# The jellium model of sodium: bounds proved in Lean

## Problem

I want rigorous lower and upper bounds on the ground-state energy of the jellium model of sodium metal, in hartree per electron. There is one electron for each cube of side 6.448 bohr, so the Wigner–Seitz radius is 4 bohr. The electrons are nonrelativistic, have spin 1/2 and repel as 1/r, and a rigid, uniform positive background makes the system neutral. The energy includes the background's own. The n³ electrons move in all of space, and the background fills n × n × n cells, in the limit of large n.

## Result

The exact value is between -0.0795059 and -0.0724187. The bounds differ by 8.9% of the size of the lower one.

## The claim in Lean 4

```lean
import Mathlib

open MeasureTheory

abbrev Space := EuclideanSpace ℝ (Fin 3)

/-- `ψ` is a normalised state of `N` electrons, of which the first `up` have spin up. -/
def IsState (N up : ℕ) (ψ : (Fin N → Space) → ℝ) : Prop :=
  ContDiff ℝ (⊤ : ℕ∞) ψ ∧ HasCompactSupport ψ ∧
    (∀ i j : Fin N, i ≠ j → (i.val < up ↔ j.val < up) → ∀ x, ψ (x ∘ Equiv.swap i j) = -ψ x) ∧
    ∫ x, ψ x ^ 2 = 1

noncomputable def kinetic {N : ℕ} (ψ : (Fin N → Space) → ℝ) : ℝ :=
  1 / 2 * ∫ x, ∑ i, ∑ k, fderiv ℝ ψ x (Pi.single i (EuclideanSpace.single k 1)) ^ 2

/-- The mean energy of `ψ`, if particles at `x` have the potential energy `V x`. -/
noncomputable def energy {N : ℕ} (V ψ : (Fin N → Space) → ℝ) : ℝ :=
  kinetic ψ + ∫ x, V x * ψ x ^ 2

/-- The edges of a cell, which has one electron and a unit of uniform positive charge. -/
noncomputable def edge : Fin 3 → Space :=
  ![!₂[6.448, 0, 0], !₂[0, 6.448, 0], !₂[0, 0, 6.448]]

/-- The electric potential at `r` of the positive charge in `n` cells along each edge. -/
noncomputable def background (n : ℕ) (r : Space) : ℝ :=
  ∫ t in Set.Icc (0 : Fin 3 → ℝ) (fun _ => n), 1 / ‖r - ∑ k, t k • edge k‖

/-- The Coulomb energy of electrons at `x` and of that positive charge. -/
noncomputable def coulomb {N : ℕ} (n : ℕ) (x : Fin N → Space) : ℝ :=
  (∑ i, ∑ j ∈ Finset.Iio i, 1 / ‖x i - x j‖) - (∑ i, background n (x i)) +
    (∫ t in Set.Icc (0 : Fin 3 → ℝ) (fun _ => n), background n (∑ k, t k • edge k)) / 2

/-- At every large enough size, every state's energy per electron is at least `bound`. -/
def Claim (bound : ℝ) : Prop :=
  ∀ᶠ n : ℕ in Filter.atTop, ∀ ψ, IsState (n ^ 3) (n ^ 3 / 2) ψ →
    n ^ 3 * bound ≤ energy (coulomb n) ψ
```

## Numerical facts

The proof assumes some finite numerical facts, as the proposition `Facts`, with their definitions in the namespace `Numerics`. They were checked in ball arithmetic by a generated program, which isn't shown.

## Proof

Comments that start with `-->` or `/->` are Lean's own output: what is new in the first goal and its hypotheses before the next tactic, apart from very long entries. In them, … is a subterm that hasn't changed since that goal or hypothesis was last shown.

```lean
-- Left out here: 58 repetitive declarations (instAddLeftMonoReal_proof, instAddRightMonoReal_proof, instAddLeftStrictMonoReal_proof, …, instIsNegInvariantSpaceVolume).
section Jellium.Math.Analysis.Sphere
open MeasureTheory Set Real
open scoped Shortcuts ENNReal
namespace Jellium.Math

/-- The unit vector with height `t` and azimuth `φ`. -/
noncomputable def direction (t φ : ℝ) : Space := !₂[√(1 - t ^ 2) * cos φ, √(1 - t ^ 2) * sin φ, t]

@[fun_prop]
theorem continuous_direction : Continuous fun p : ℝ × ℝ => direction p.1 p.2 := by
  unfold direction; fun_prop

theorem inner_space (x y : Space) : inner ℝ x y = x 0 * y 0 + x 1 * y 1 + x 2 * y 2 := by
  simp only [PiLp.inner_apply, Fin.sum_univ_three, RCLike.inner_apply', conj_trivial]

theorem sq_sqrt_one_sub_sq {t : ℝ} (ht : t ∈ Icc (-1) 1) : √(1 - t ^ 2) ^ 2 = 1 - t ^ 2 :=
  sq_sqrt (by nlinarith [ht.1, ht.2])

theorem norm_direction {t : ℝ} (ht : t ∈ Icc (-1) 1) (φ : ℝ) : ‖direction t φ‖ = 1 := by
  simp only [norm_eq_sqrt_real_inner, inner_space, direction, Matrix.cons_val, sqrt_eq_one]
  --> ⊢ √(1 - t ^ 2) * cos φ * (√(1 - t ^ 2) * cos φ) + √(1 - t ^ 2) * sin φ * (√(1 - t ^ 2) * sin φ) + t * t = 1
  linear_combination sq_sqrt_one_sub_sq ht + √(1 - t ^ 2) ^ 2 * sin_sq_add_cos_sq φ

/-- The area on the unit sphere, as a measure on space. -/
noncomputable def sphereMeasure : Measure Space :=
  ((volume.restrict (Icc (-1) 1)).prod (volume.restrict (Ioo (-π) π))).map
    fun p => direction p.1 p.2

instance : IsFiniteMeasure sphereMeasure := by unfold sphereMeasure; /-> ⊢ IsFiniteMeasure (Measure.map (fun p => direction p.1 p.2) ((volume.restrict (Icc (-1) 1)).prod (volume.restrict (Ioo (-π) π)))) -/ infer_instance

/-- The measure lives on the unit sphere. -/
theorem ae_sphere : ∀ᵐ ω ∂sphereMeasure, ‖ω‖ = 1 :=
  (ae_map_iff continuous_direction.aemeasurable (measurable_norm (measurableSet_singleton 1))).2 <|
    (Measure.quasiMeasurePreserving_fst.ae (ae_restrict_mem measurableSet_Icc)).mono
      fun _ h => norm_direction h _

variable {E : Type*} [NormedAddCommGroup E] {f : Space → E}

theorem restrict_sphereMeasure : sphereMeasure.restrict (Metric.sphere 0 1) = sphereMeasure :=
  Measure.restrict_eq_self_of_ae_mem (ae_sphere.mono fun _ => mem_sphere_zero_iff_norm.2)

theorem integrable_sphere (hf : Continuous f) : Integrable f sphereMeasure :=
  restrict_sphereMeasure ▸ hf.continuousOn.integrableOn_compact (isCompact_sphere 0 1)

variable [NormedSpace ℝ E]

/-- The element of area is `d(cos θ) dφ`. -/
theorem integral_sphere (hf : Continuous f) :
    ∫ ω, f ω ∂sphereMeasure = ∫ t in -1..1, ∫ φ in -π..π, f (direction t φ) := by
  refine (integral_map continuous_direction.aemeasurable hf.aestronglyMeasurable).trans
    ((integral_prod _
      ((integrable_sphere hf).comp_measurable continuous_direction.measurable)).trans ?_)
  --> ⊢ ∫ (x : ℝ) in Icc (-1) 1, ∫ (y : ℝ) in Ioo (-π) π, (f ∘ fun p => direction p.1 p.2) (x, y) = …
  simp only [intervalIntegral.integral_of_le, neg_le_self, pi_pos.le, zero_le_one, Function.comp,
    integral_Icc_eq_integral_Ioc, integral_Ioc_eq_integral_Ioo]

private theorem lintegral_polar {F : ℝ × ℝ → ℝ≥0∞} (hF : Measurable F) :
    ∫⁻ p, F p = ∫⁻ r in Ioi 0, ∫⁻ φ in Ioo (-π) π, .ofReal r * F (r * cos φ, r * sin φ) := by
  simp only [← lintegral_comp_polarCoord_symm F, polarCoord_symm_apply, smul_eq_mul]
  exact setLIntegral_prod _ (by fun_prop)

/-- Cylindrical coordinates: `p.1` is the height, and `p.2 > 0` the distance from the axis. -/
theorem lintegral_cylindrical {F : Space → ℝ≥0∞} (hF : Measurable F) :
    ∫⁻ x, F x =
      ∫⁻ p : ℝ × ℝ, .ofReal p.2 * ∫⁻ φ in Ioo (-π) π, F !₂[p.2 * cos φ, p.2 * sin φ, p.1] := by
  have hm : MeasurePreserving fun p : ℝ × ℝ × ℝ => !₂[p.2.1, p.2.2, p.1] := by
    have h := (PiLp.volume_preserving_toLp (Fin 3)).comp <|
      (volume_preserving_piFinSuccAbove (fun _ => ℝ) 2).symm.comp <|
      (MeasurePreserving.id volume).prod (volume_preserving_finTwoArrow ℝ).symm
    --> h : MeasurePreserving (WithLp.toLp 2 ∘ ⇑(MeasurableEquiv.piFinSuccAbove (fun x => ℝ) 2).symm ∘ Prod.map id ⇑MeasurableEquiv.finTwoArrow.symm) (volume.prod volume) volume
    exact h.congr (Continuous.measurable (by fun_prop))
      (.of_forall fun p => by ext i; /-> p : ℝ × ℝ × ℝ;  i : Fin 3  ⊢ ((WithLp.toLp 2 ∘ ⇑(MeasurableEquiv.piFinSuccAbove (fun x => ℝ) 2).symm ∘ Prod.map id ⇑MeasurableEquiv.finTwoArrow.symm) p).ofLp i = ((fun p => !₂[p.2.1, p.2.2, p.1]) p).ofLp i -/ fin_cases i <;> rfl)
  rw [← hm.lintegral_comp hF, Measure.volume_eq_prod,
    lintegral_prod _ (hF.fun_comp hm.1).aemeasurable]
  --> ⊢ ∫⁻ (x : ℝ), ∫⁻ (y : ℝ × ℝ), F !₂[(x, y).2.1, (x, y).2.2, (x, y).1] ∂volume ∂volume = …
  refine (lintegral_congr fun z => ?_).trans
    (lintegral_prod _ (measurable_snd.ennreal_ofReal.fun_mul (.lintegral_prod_right
      (hF.fun_comp (Continuous.measurable (by fun_prop))))).aemeasurable).symm
  --> z : ℝ
  --> ⊢ ∫⁻ (y : ℝ × ℝ), F !₂[(z, y).2.1, (z, y).2.2, (z, y).1] ∂volume = ∫⁻ (y : ℝ), ENNReal.ofReal (z, y).2 * ∫⁻ (y_1 : ℝ) in Ioo (-π) π, F !₂[(z, y).2 * cos y_1, (z, y).2 * sin y_1, (z, y).1] ∂volume
  rw [lintegral_polar (hF.fun_comp (Continuous.measurable (by fun_prop)))]
  --> ⊢ ∫⁻ (r : ℝ) in Ioi 0, ∫⁻ (φ : ℝ) in Ioo (-π) π, ENNReal.ofReal r * F !₂[(z, r * cos φ, r * sin φ).2.1, (z, r * cos φ, r * sin φ).2.2, (z, r * cos φ, r * sin φ).1] = …
  simp only [lintegral_const_mul' _ _ ENNReal.ofReal_ne_top]
  --> ⊢ ∫⁻ (r : ℝ) in Ioi 0, ENNReal.ofReal r * ∫⁻ (a : ℝ) in Ioo (-π) π, F !₂[r * cos a, r * sin a, z] = ∫⁻ (r : ℝ), ENNReal.ofReal r * ∫⁻ (a : ℝ) in Ioo (-π) π, F !₂[r * cos a, r * sin a, z] ∂volume
  exact setLIntegral_eq_of_support_subset
    fun r h => ENNReal.ofReal_ne_zero_iff.1 (left_ne_zero_of_mul h)

/-- The measure `r² dr`. -/
noncomputable abbrev radialMeasure : Measure ℝ :=
  (volume.restrict (Ioi 0)).withDensity fun r => .ofReal (r ^ 2)

theorem integral_radial (g : ℝ → E) : ∫ r, g r ∂radialMeasure = ∫ r in Ioi 0, r ^ 2 • g r := by
  rw [integral_withDensity_eq_integral_toReal_smul (by fun_prop) (by simp)]
  --> ⊢ ∫ (x : ℝ) in Ioi 0, (ENNReal.ofReal (x ^ 2)).toReal • g x ∂volume = ∫ (r : ℝ) in Ioi 0, r ^ 2 • g r
  simp only [ENNReal.toReal_ofReal (sq_nonneg _)]

/-- The element of volume is `r² dr dω`. -/
theorem measurePreserving_spherical :
    MeasurePreserving (fun p : ℝ × Space => p.1 • p.2) (radialMeasure.prod sphereMeasure) := by
  have hm : Measurable fun p : ℝ × Space => p.1 • p.2 := continuous_smul.measurable
  refine ⟨hm, Measure.ext_of_lintegral _ fun F hF => ?_⟩
  -- Take cylindrical coordinates, and then polar ones `r, θ` for the height and the distance from
  -- the axis.
  --> F : Space → ℝ≥0∞;  hF : Measurable F
  --> ⊢ ∫⁻ (a : Space), F a ∂Measure.map (fun p => p.1 • p.2) (radialMeasure.prod sphereMeasure) = ∫⁻ (a : Space), F a ∂volume
  rw [lintegral_map hF hm, lintegral_prod _ (hF.fun_comp hm).aemeasurable, lintegral_cylindrical hF,
    lintegral_withDensity_eq_lintegral_mul_non_measurable _ (by fun_prop) (by simp),
    lintegral_polar (measurable_snd.ennreal_ofReal.fun_mul
      (.lintegral_prod_right (hF.fun_comp (Continuous.measurable (by fun_prop)))))]
  --> ⊢ ∫⁻ (a : ℝ) in Ioi 0, ((fun r => ENNReal.ofReal (r ^ 2)) * fun x => ∫⁻ (y : Space), F ((x, y).1 • (x, y).2) ∂sphereMeasure) a ∂volume = ∫⁻ (r : ℝ) in Ioi 0, ∫⁻ (φ : ℝ) in Ioo (-π) π, ENNReal.ofReal r * (ENNReal.ofReal (r * cos φ, r * sin φ).2 * ∫⁻ (y : ℝ) in Ioo (-π) π, F !₂[(r * cos φ, r * sin φ).2 * cos y, (r * cos φ, r * sin φ).2 * sin y, (r * cos φ, r * sin φ).1])
  refine setLIntegral_congr_fun measurableSet_Ioi fun r (hr : 0 < r) => ?_
  -- On each sphere, substitute `t = cos θ`.
  --> r : ℝ;  hr : 0 < r
  --> ⊢ ((fun r => ENNReal.ofReal (r ^ 2)) * fun x => ∫⁻ (y : Space), F ((x, y).1 • (x, y).2) ∂sphereMeasure) r = ∫⁻ (φ : ℝ) in Ioo (-π) π, ENNReal.ofReal r * (ENNReal.ofReal (r * cos φ, r * sin φ).2 * ∫⁻ (y : ℝ) in Ioo (-π) π, F !₂[(r * cos φ, r * sin φ).2 * cos y, (r * cos φ, r * sin φ).2 * sin y, (r * cos φ, r * sin φ).1])
  have hd := continuous_direction.measurable
  --> hd : Measurable fun p => direction p.1 p.2
  have hr' := hF.fun_comp (measurable_const_smul r)
  --> hr' : Measurable fun x => F (r • x)
  rw [Pi.mul_apply, sphereMeasure, lintegral_map hr' hd,
    lintegral_prod _ (hr'.fun_comp hd).aemeasurable, ← bijOn_cos.image_eq,
    lintegral_image_eq_lintegral_abs_deriv_mul measurableSet_Icc
      (fun θ _ => (hasDerivAt_cos θ).hasDerivWithinAt) injOn_cos,
    ← lintegral_const_mul' _ _ ENNReal.ofReal_ne_top, ← setLIntegral_congr Ico_ae_eq_Icc]
  --> ⊢ ∫⁻ (x : ℝ) in Ico 0 π, ENNReal.ofReal (r ^ 2) * (ENNReal.ofReal |(-sin x)| * ∫⁻ (y : ℝ) in Ioo (-π) π, F (r • direction (cos x, y).1 (cos x, y).2) ∂volume) = …
  symm
  --> ⊢ … = ∫⁻ (x : ℝ) in Ico 0 π, ENNReal.ofReal (r ^ 2) * (ENNReal.ofReal |(-sin x)| * ∫⁻ (y : ℝ) in Ioo (-π) π, F (r • direction (cos x, y).1 (cos x, y).2) ∂volume)
  rw [← Measure.restrict_restrict_of_subset (Ico_subset_Ioo_left (neg_neg_of_pos pi_pos)),
    ← lintegral_indicator measurableSet_Ico]
  --> ⊢ … = ∫⁻ (a : ℝ) in Ioo (-π) π, (Ico 0 π).indicator (fun x => …) a
  refine setLIntegral_congr_fun measurableSet_Ioo fun θ hθ => ?_
  -- A negative `θ` would give a negative distance from the axis, and has no weight.
  --> θ : ℝ;  hθ : θ ∈ Ioo (-π) π
  --> ⊢ ENNReal.ofReal r * (ENNReal.ofReal (r * cos θ, r * sin θ).2 * ∫⁻ (y : ℝ) in Ioo (-π) π, F !₂[(r * cos θ, r * sin θ).2 * cos y, (r * cos θ, r * sin θ).2 * sin y, (r * cos θ, r * sin θ).1]) = (Ico 0 π).indicator … θ
  rcases lt_or_ge θ 0 with h | h
  --> h : θ < 0
  · simp [h.not_ge, mul_nonpos_of_nonneg_of_nonpos hr.le (sin_neg_of_neg_of_neg_pi_lt h hθ.1).le]
  --> h : 0 ≤ θ
  · have hs := sin_nonneg_of_nonneg_of_le_pi h hθ.2.le
    --> hs : 0 ≤ sin θ
    simp only [indicator_of_mem (mem_Ico.2 ⟨h, hθ.2⟩), direction, ← sin_sq, sqrt_sq hs, abs_neg,
      abs_of_nonneg hs, sq r, ENNReal.ofReal_mul hr.le, mul_assoc, ← WithLp.toLp_smul,
      Matrix.smul_cons, Matrix.smul_empty, smul_eq_mul]

/-- **Spherical coordinates.** -/
theorem integral_spherical (hf : Integrable f) :
    ∫ x, f x = ∫ r in Ioi (0 : ℝ), r ^ 2 • ∫ ω, f (r • ω) ∂sphereMeasure := by
  have h := measurePreserving_spherical
  --> h : MeasurePreserving (fun p => p.1 • p.2) (radialMeasure.prod sphereMeasure) volume
  rw [← integral_radial, ← h.2, integral_map h.aemeasurable (h.2 ▸ hf.1)]
  --> ⊢ ∫ (x : ℝ × Space), f (x.1 • x.2) ∂radialMeasure.prod sphereMeasure = ∫ (r : ℝ), … ∂radialMeasure
  exact integral_prod _ (h.integrable_comp_of_integrable hf)

/-- A function that is a product in spherical coordinates. -/
theorem integral_separated {f Y : Space → ℂ} {g : ℝ → ℝ} (hf : Measurable f)
    (h : ∀ r > 0, ∀ ω, ‖ω‖ = 1 → f (r • ω) = g r * Y ω) :
    ∫ x, f x = (∫ r in Ioi 0, r ^ 2 * g r : ℝ) * ∫ ω, Y ω ∂sphereMeasure := by
  have hm := measurePreserving_spherical
  --> hm : MeasurePreserving (fun p => p.1 • p.2) (radialMeasure.prod sphereMeasure) volume
  simp only [← smul_eq_mul (_ ^ 2 : ℝ)]
  --> ⊢ ∫ (x : Space), f x = ↑(∫ (r : ℝ) in Ioi 0, r ^ 2 • g r) * ∫ (ω : Space), Y ω ∂sphereMeasure
  rw [← integral_radial, ← integral_complex_ofReal, ← integral_prod_mul, ← hm.2,
    integral_map hm.aemeasurable hf.aestronglyMeasurable]
  --> ⊢ ∫ (x : ℝ × Space), f (x.1 • x.2) ∂radialMeasure.prod sphereMeasure = ∫ (z : ℝ × Space), ↑(g z.1) * Y z.2 ∂radialMeasure.prod sphereMeasure
  exact integral_congr_ae <| (Measure.quasiMeasurePreserving_snd.ae ae_sphere).mp <|
    (Measure.quasiMeasurePreserving_fst.ae
      ((withDensity_absolutelyContinuous _ _).ae_le (ae_restrict_mem measurableSet_Ioi))).mono
      fun p hr => h p.1 hr p.2

/-- Area is invariant under rotations and reflections. -/
theorem integral_sphere_comp (U : Space ≃ₗᵢ[ℝ] Space) {Y : Space → ℂ} (hY : Continuous Y) :
    ∫ ω, Y (U ω) ∂sphereMeasure = ∫ ω, Y ω ∂sphereMeasure := by
  -- A radial weight turns the integral over the sphere into one over space, which is invariant.
  have key {Y : Space → ℂ} (hY : Continuous Y) :
      ∫ x, (exp (-‖x‖) / ‖x‖ ^ 2 : ℝ) * Y (‖x‖⁻¹ • x) = ∫ ω, Y ω ∂sphereMeasure := by
    rw [integral_separated (Y := Y) (g := fun r => exp (-r) / r ^ 2) (by fun_prop)
        fun r hr ω hω => by rw [norm_smul_of_nonneg hr.le, hω, mul_one, inv_smul_smul₀ hr.ne'],
      setIntegral_congr_fun measurableSet_Ioi fun r hr => mul_div_cancel₀ _ (pow_pos hr 2).ne',
      integral_exp_neg_Ioi_zero, Complex.ofReal_one, one_mul]
  rw [← key hY, ← integral_comp U, ← key (hY.comp' U.continuous)]
  --> ⊢ ∫ (x : Space), ↑(rexp (-‖x‖) / ‖x‖ ^ 2) * Y (U (‖x‖⁻¹ • x)) = ∫ (x : Space), ↑(rexp (-‖U x‖) / ‖U x‖ ^ 2) * Y (‖U x‖⁻¹ • U x)
  simp only [U.norm_map, U.map_smul]

/-- A continuous, nonnegative function with the integral 0 vanishes on the whole sphere. -/
theorem eq_zero_of_integral_sphere {g : Space → ℝ} (hg : Continuous g) (h₀ : ∀ ω, ‖ω‖ = 1 → 0 ≤ g ω)
    (h : ∫ ω, g ω ∂sphereMeasure = 0) {ω : Space} (hω : ‖ω‖ = 1) : g ω = 0 := by
  rw [integral_eq_zero_iff_of_nonneg_ae (ae_sphere.mono h₀) (integrable_sphere hg)] at h
  --> h : g =ᵐ[sphereMeasure] 0
  have hm := measurePreserving_spherical
  --> hm : MeasurePreserving (fun p => p.1 • p.2) (radialMeasure.prod sphereMeasure) volume
  have hae : ∀ᵐ x : Space, g (‖x‖⁻¹ • x) = 0 := by
    rw [← hm.2, ae_map_iff hm.aemeasurable (measurableSet_eq_fun (by fun_prop) measurable_const)]
    --> ⊢ ∀ᵐ (x : ℝ × Space) ∂radialMeasure.prod sphereMeasure, g (‖x.1 • x.2‖⁻¹ • x.1 • x.2) = 0
    filter_upwards [Measure.quasiMeasurePreserving_snd.ae (ae_sphere.and h),
        Measure.quasiMeasurePreserving_fst.ae
          ((withDensity_absolutelyContinuous _ _).ae_le (ae_restrict_mem measurableSet_Ioi))]
      with p h (hr : 0 < p.1)
    --> p : ℝ × Space;  h : ‖p.2‖ = 1 ∧ g p.2 = 0 p.2;  hr : 0 < p.1  ⊢ g (‖p.1 • p.2‖⁻¹ • p.1 • p.2) = 0
    rw [norm_smul_of_nonneg hr.le, h.1, mul_one, inv_smul_smul₀ hr.ne']
    --> ⊢ g p.2 = 0
    exact h.2
  simpa [hω] using Measure.eqOn_open_of_ae_eq (U := {x | ‖x‖ ≠ 0}) (g := 0) (ae_restrict_of_ae hae)
    (isOpen_ne.preimage continuous_norm)
    (hg.comp_continuousOn' ((continuous_norm.continuousOn.inv₀ fun _ => id).smul continuousOn_id))
    continuousOn_const (hω.trans_ne one_ne_zero)

attribute [irreducible] sphereMeasure

end Jellium.Math

end Jellium.Math.Analysis.Sphere

section Jellium.Math.Analysis.Decay

/-!
# Functions that decay exponentially

Our kernels are measurable and decay exponentially. This class is closed under products, linear
changes of variables and partial integration. So is dominated convergence within it (`Converges`),
which will carry inequalities from sums of products to all kernels.

The lower bounds use it for functions of several momenta. A diagram is a tensor product
(`mul_prod`), restricted to the subspace on which its lines are joined (`comp`), and integrated over
its loops (`integral`). We prove each rule for sequences, and get it for `Decays` from a constant
sequence.
-/

open MeasureTheory Real Filter Topology

namespace Jellium

variable {U V W : Type*} [NormedAddCommGroup U] [MeasurableSpace U] [NormedAddCommGroup V]
  [MeasurableSpace V] [NormedAddCommGroup W] [MeasurableSpace W]

/-- `f` is measurable and decays exponentially. -/
structure Decays (f : V → ℝ) : Prop where
  measurable : Measurable f
  le_exp : ∃ C, ∃ c > 0, ∀ x, |f x| ≤ C * exp (-c * ‖x‖)

/-- The functions `F m` decay uniformly, and tend to `f` at every point. -/
structure Converges (F : ℕ → V → ℝ) (f : V → ℝ) : Prop where
  measurable m : Measurable (F m)
  le_exp : ∃ C ≥ 0, ∃ c > 0, ∀ m x, |F m x| ≤ C * exp (-c * ‖x‖)
  tendsto x : Tendsto (F · x) atTop (𝓝 (f x))

/-- A constant sequence converges. -/
theorem Decays.converges {f : V → ℝ} (h : Decays f) : Converges (fun _ => f) f :=
  have ⟨hm, C, c, hc, hle⟩ := h
  ⟨fun _ => hm, ⟨C, by simpa using (abs_nonneg _).trans (hle 0), c, hc, fun _ => hle⟩,
    fun _ => tendsto_const_nhds⟩

theorem exists_one_add_pow_le_exp (n : ℕ) {c : ℝ} (hc : 0 < c) :
    ∃ C, ∀ r ≥ 0, (1 + r) ^ n ≤ C * exp (c * r) := by
  refine ⟨n.factorial * exp c / c ^ n, fun r hr => ?_⟩
  --> r : ℝ;  hr : r ≥ 0  ⊢ (1 + r) ^ n ≤ ↑n.factorial * rexp c / c ^ n * rexp (c * r)
  have h := pow_div_factorial_le_exp (c * (1 + r)) (by positivity) n
  --> h : (c * (1 + r)) ^ n / ↑n.factorial ≤ rexp (c * (1 + r))
  rw [mul_pow, mul_one_add, exp_add] at h
  --> h : c ^ n * (1 + r) ^ n / ↑n.factorial ≤ rexp c * rexp (c * r)
  field_simp at h ⊢
  --> h : c ^ n * (1 + r) ^ n ≤ ↑n.factorial * rexp c * rexp (r * c)
  --> ⊢ c ^ n * (1 + r) ^ n ≤ ↑n.factorial * rexp c * rexp (r * c)
  exact h

theorem integrable_exp_neg_mul_norm [OpensMeasurableSpace V] (μ : Measure V) [μ.HasTemperateGrowth]
    {c : ℝ} (hc : 0 < c) : Integrable (fun x => exp (-c * ‖x‖)) μ := by
  obtain ⟨C, hC⟩ := exists_one_add_pow_le_exp μ.integrablePower hc
  --> C : ℝ;  hC : ∀ r ≥ 0, (1 + r) ^ μ.integrablePower ≤ C * rexp (c * r)
  refine (μ.integrable_pow_neg_integrablePower.const_mul C).mono'
    (Continuous.aestronglyMeasurable (by fun_prop)) (.of_forall fun x => ?_)
  --> x : V  ⊢ ‖rexp (-c * ‖x‖)‖ ≤ C * (1 + ‖x‖) ^ (-↑μ.integrablePower)
  simpa [exp_neg, field, mul_comm] using hC _ (norm_nonneg x)

/-- An injective linear map, given as a plain function. -/
structure IsSubstitution [Module ℝ U] [Module ℝ V] (L : U → V) : Prop where
  linear (r : ℝ) x y : L (r • x + y) = r • L x + L y
  eq_zero x : L x = 0 → x = 0

/-- Proves `IsSubstitution L`, if each variable is one of the components of `L`, or nearly so. -/
macro "substitution" : tactic => `(tactic| (
  refine ⟨fun _ _ _ => ?_, fun _ => ?_⟩
  · first
    | exact rfl
    | simp only [Prod.fst_add, Prod.snd_add, Prod.smul_fst, Prod.smul_snd, Prod.smul_mk,
        Prod.mk_add_mk, Prod.mk.injEq, true_and, and_true]
      and_intros <;> module
  · simp only [Prod.ext_iff, Prod.fst_zero, Prod.snd_zero]
    intros
    casesm* _ ∧ _
    simp_all only [and_self, add_zero, zero_add, sub_zero, zero_sub, neg_eq_zero, neg_zero]))

namespace Converges

variable {F G : ℕ → V → ℝ} {f g : V → ℝ}

/-! ### Dominated sequences -/

theorem decays_apply (h : Converges F f) (m : ℕ) : Decays (F m) :=
  have ⟨C, _, c, hc, hle⟩ := h.le_exp
  ⟨h.measurable m, C, c, hc, hle m⟩

theorem add (hf : Converges F f) (hg : Converges G g) :
    Converges (fun m x => F m x + G m x) fun x => f x + g x := by
  obtain ⟨hF, ⟨C, hC, c, hc, h⟩, hf⟩ := hf
  --> hF : ∀ (m : ℕ), Measurable (F m);  hf : ∀ (x : V), Tendsto (fun x_1 => F x_1 x) atTop (𝓝 (f x))
  --> C : ℝ;  hC : C ≥ 0;  c : ℝ;  hc : c > 0;  h : ∀ (m : ℕ) (x : V), |F m x| ≤ C * rexp (-c * ‖x‖)
  obtain ⟨hG, ⟨D, hD, d, hd, h'⟩, hg⟩ := hg
  --> hG : ∀ (m : ℕ), Measurable (G m);  hg : ∀ (x : V), Tendsto (fun x_1 => G x_1 x) atTop (𝓝 (g x))
  --> D : ℝ;  hD : D ≥ 0;  d : ℝ;  hd : d > 0;  h' : ∀ (m : ℕ) (x : V), |G m x| ≤ D * rexp (-d * ‖x‖)
  refine ⟨fun m => (hF m).add (hG m), ⟨C + D, by positivity, min c d, by positivity, fun m x => ?_⟩,
    fun x => (hf x).add (hg x)⟩
  --> m : ℕ;  x : V  ⊢ |F m x + G m x| ≤ (C + D) * rexp (-min c d * ‖x‖)
  grw [abs_add_le, h, h', add_mul]
  --> ⊢ C * rexp (-c * ‖x‖) + D * rexp (-d * ‖x‖) ≤ C * rexp (-min c d * ‖x‖) + D * rexp (-min c d * ‖x‖)
  gcongr <;> simp

theorem bdd_mul (hf : Converges F f) {D : ℝ} (hD : ∀ x, |g x| ≤ D)
    (hg : Measurable g := by fun_prop) : Converges (fun m x => g x * F m x) fun x => g x * f x :=
  have ⟨hF, ⟨C, hC, c, hc, h⟩, hf⟩ := hf
  ⟨fun m => hg.mul (hF m), ⟨D * C, mul_nonneg ((abs_nonneg _).trans (hD 0)) hC, c, hc,
      fun m x => by grw [abs_mul, h, hD, mul_assoc]⟩,
    fun x => (hf x).const_mul _⟩

theorem const_mul (hf : Converges F f) (r : ℝ) :
    Converges (fun m x => r * F m x) fun x => r * f x := hf.bdd_mul fun _ => le_rfl

theorem sub (hf : Converges F f) (hg : Converges G g) :
    Converges (fun m x => F m x - G m x) fun x => f x - g x := by
  simpa [sub_eq_add_neg] using hf.add (hg.const_mul (-1))

/-- The tensor product of two convergent sequences. -/
theorem mul_prod {G : ℕ → W → ℝ} {g : W → ℝ} (hf : Converges F f) (hg : Converges G g) :
    Converges (fun m (x : V × W) => F m x.1 * G m x.2) fun x => f x.1 * g x.2 := by
  obtain ⟨hF, ⟨C, hC, c, hc, h⟩, hf⟩ := hf
  --> hF : ∀ (m : ℕ), Measurable (F m);  hf : ∀ (x : V), Tendsto (fun x_1 => F x_1 x) atTop (𝓝 (f x))
  --> C : ℝ;  hC : C ≥ 0;  c : ℝ;  hc : c > 0;  h : ∀ (m : ℕ) (x : V), |F m x| ≤ C * rexp (-c * ‖x‖)
  obtain ⟨hG, ⟨D, hD, d, hd, h'⟩, hg⟩ := hg
  --> hG : ∀ (m : ℕ), Measurable (G m);  hg : ∀ (x : W), Tendsto (fun x_1 => G x_1 x) atTop (𝓝 (g x))
  --> D : ℝ;  hD : D ≥ 0;  d : ℝ;  hd : d > 0;  h' : ∀ (m : ℕ) (x : W), |G m x| ≤ D * rexp (-d * ‖x‖)
  refine ⟨fun m => by fun_prop, ⟨C * D, by positivity, min c d, by positivity, fun m x => ?_⟩,
    fun x => (hf _).mul (hg _)⟩
  --> m : ℕ;  x : V × W  ⊢ |F m x.1 * G m x.2| ≤ C * D * rexp (-min c d * ‖x‖)
  grw [abs_mul, h, h', mul_mul_mul_comm, ← exp_add]
  --> ⊢ C * D * rexp (-c * ‖x.1‖ + -d * ‖x.2‖) ≤ C * D * rexp (-min c d * ‖x‖)
  gcongr _ * exp ?_
  --> ⊢ -c * ‖x.1‖ + -d * ‖x.2‖ ≤ -min c d * ‖x‖
  have : ‖x‖ ≤ ‖x.1‖ + ‖x.2‖ := max_le_add_of_nonneg (norm_nonneg _) (norm_nonneg _)
  linear_combination min c d * this + ‖x.1‖ * min_le_left c d + ‖x.2‖ * min_le_right c d

/-- An injective linear substitution preserves exponential decay. -/
theorem comp [NormedSpace ℝ U] [FiniteDimensional ℝ U] [BorelSpace U] [NormedSpace ℝ V]
    [BorelSpace V] (hf : Converges F f) (L : U → V) (hL : IsSubstitution L := by substitution) :
    Converges (fun m x => F m (L x)) fun x => f (L x) := by
  obtain ⟨hF, ⟨C, hC, c, hc, h⟩, hf⟩ := hf
  --> hF : ∀ (m : ℕ), Measurable (F m);  hf : ∀ (x : V), Tendsto (fun x_1 => F x_1 x) atTop (𝓝 (f x))
  --> C : ℝ;  hC : C ≥ 0;  c : ℝ;  hc : c > 0;  h : ∀ (m : ℕ) (x : V), |F m x| ≤ C * rexp (-c * ‖x‖)
  have h0 : L 0 = 0 := by simpa using hL.linear 1 0 0
  let T : U →ₗ[ℝ] V := ⟨⟨L, by simpa using hL.linear 1⟩, by simpa [h0] using (hL.linear · · 0)⟩
  -- In finite dimensions, an injective linear map shrinks no vector by more than a fixed factor.
  obtain ⟨K, hK, hT⟩ := T.exists_antilipschitzWith (LinearMap.ker_eq_bot'.2 hL.eq_zero)
  --> K : NNReal;  hK : K > 0;  hT : AntilipschitzWith K ⇑T
  refine ⟨fun m => (hF m).comp T.continuous_of_finiteDimensional.measurable,
    ⟨C, hC, c / K, by positivity, fun m x => ?_⟩, fun x => hf _⟩
  --> m : ℕ;  x : U  ⊢ |F m (L x)| ≤ C * rexp (-(c / ↑K) * ‖x‖)
  have : ‖x‖ ≤ K * ‖L x‖ := hT.le_mul_norm h0 x
  grw [h, neg_mul (c / K), this]
  --> ⊢ C * rexp (-c * ‖L x‖) ≤ C * rexp (-(c / ↑K * (↑K * ‖L x‖)))
  simp [← mul_assoc, hK.ne']

theorem slice {F : ℕ → V × W → ℝ} {f : V × W → ℝ} (hf : Converges F f) (x : V) :
    Converges (fun m y => F m (x, y)) fun y => f (x, y) :=
  have ⟨hF, ⟨C, hC, c, hc, h⟩, hf⟩ := hf
  ⟨fun m => by fun_prop,
    ⟨C, hC, c, hc, fun m y => by grw [h, neg_mul, neg_mul, ← norm_snd_le (x, y)]⟩, fun _ => hf _⟩

/-- Dominated convergence. -/
theorem tendsto_integral [OpensMeasurableSpace V] (hf : Converges F f)
    (μ : Measure V := by volume_tac) [μ.HasTemperateGrowth] :
    Tendsto (fun m => ∫ x, F m x ∂μ) atTop (𝓝 (∫ x, f x ∂μ)) :=
  have ⟨hF, ⟨C, _, _, hc, h⟩, hf⟩ := hf
  tendsto_integral_of_dominated_convergence _ (fun m => (hF m).aestronglyMeasurable)
    ((integrable_exp_neg_mul_norm μ hc).const_mul C) (fun m => .of_forall (h m)) (.of_forall hf)

/-- Integration over the last variable. Each variable gets half of the rate of decay. -/
theorem integral {F : ℕ → V × Space → ℝ} {f : V × Space → ℝ} (hf : Converges F f) :
    Converges (fun m x => ∫ p, F m (x, p)) fun x => ∫ p, f (x, p) := by
  obtain ⟨C, hC, c, hc, h⟩ := hf.le_exp
  --> C : ℝ;  hC : C ≥ 0;  c : ℝ;  hc : c > 0;  h : ∀ (m : ℕ) (x : V × Space), |F m x| ≤ C * rexp (-c * ‖x‖)
  refine ⟨fun m => (hf.measurable m).stronglyMeasurable.integral_prod_right'.measurable,
    ⟨∫ p : Space, C * exp (-(c / 2) * ‖p‖), by positivity, c / 2, half_pos hc, fun m x => ?_⟩,
    fun x => (hf.slice x).tendsto_integral⟩
  --> m : ℕ;  x : V
  --> ⊢ |∫ (p : Space), F m (x, p)| ≤ (∫ (p : Space), C * rexp (-(c / 2) * ‖p‖)) * rexp (-(c / 2) * ‖x‖)
  rw [← integral_mul_const, ← norm_eq_abs]
  --> ⊢ ‖∫ (p : Space), F m (x, p)‖ ≤ ∫ (a : Space), C * rexp (-(c / 2) * ‖a‖) * rexp (-(c / 2) * ‖x‖)
  refine norm_integral_le_of_norm_le
    (((integrable_exp_neg_mul_norm _ (half_pos hc)).const_mul C).mul_const _)
    (.of_forall fun p => (h m _).trans ?_)
  --> p : Space  ⊢ C * rexp (-c * ‖(x, p)‖) ≤ C * rexp (-(c / 2) * ‖p‖) * rexp (-(c / 2) * ‖x‖)
  rw [mul_assoc, ← exp_add]
  --> ⊢ C * rexp (-c * ‖(x, p)‖) ≤ C * rexp (-(c / 2) * ‖p‖ + -(c / 2) * ‖x‖)
  gcongr _ * exp ?_
  --> ⊢ -c * ‖(x, p)‖ ≤ -(c / 2) * ‖p‖ + -(c / 2) * ‖x‖
  linear_combination c / 2 * (norm_fst_le (x, p) + norm_snd_le (x, p))

end Converges

namespace Decays

variable {f g : V → ℝ}

/-! ### Single functions -/

theorem zero : Decays fun _ : V => 0 := ⟨measurable_const, 0, 1, one_pos, by simp⟩

theorem add (hf : Decays f) (hg : Decays g) : Decays fun x => f x + g x :=
  (hf.converges.add hg.converges).decays_apply 0

theorem sub (hf : Decays f) (hg : Decays g) : Decays fun x => f x - g x :=
  (hf.converges.sub hg.converges).decays_apply 0

theorem sum {ι : Type*} (s : Finset ι) {f : ι → V → ℝ} (h : ∀ i ∈ s, Decays (f i)) :
    Decays fun x => ∑ i ∈ s, f i x :=
  Finset.sum_fn s f ▸ Finset.sum_induction f Decays (fun _ _ => add) zero h

theorem bdd_mul (hf : Decays f) {D : ℝ} (hD : ∀ x, |g x| ≤ D) (hg : Measurable g := by fun_prop) :
    Decays fun x => g x * f x :=
  (hf.converges.bdd_mul hD hg).decays_apply 0

theorem const_mul (hf : Decays f) (r : ℝ) : Decays fun x => r * f x := hf.bdd_mul fun _ => le_rfl

theorem bounded (hf : Decays f) : ∃ C, ∀ x, |f x| ≤ C :=
  have ⟨C, hC, c, hc, h⟩ := hf.converges.le_exp
  ⟨C, fun x => (h 0 x).trans (mul_le_of_le_one_right hC (by simp [hc]))⟩

theorem mul (hf : Decays f) (hg : Decays g) : Decays fun x => f x * g x :=
  hg.bdd_mul hf.bounded.choose_spec hf.measurable

theorem mul_prod {g : W → ℝ} (hf : Decays f) (hg : Decays g) :
    Decays fun x : V × W => f x.1 * g x.2 :=
  (hf.converges.mul_prod hg.converges).decays_apply 0

theorem comp [NormedSpace ℝ U] [FiniteDimensional ℝ U] [BorelSpace U] [NormedSpace ℝ V]
    [BorelSpace V] (hf : Decays f) (L : U → V) (hL : IsSubstitution L := by substitution) :
    Decays fun x => f (L x) :=
  (hf.converges.comp L hL).decays_apply 0

theorem slice {f : V × W → ℝ} (hf : Decays f) (x : V) : Decays fun y => f (x, y) :=
  (hf.converges.slice x).decays_apply 0

theorem integral {f : V × Space → ℝ} (hf : Decays f) : Decays fun x => ∫ p, f (x, p) :=
  hf.converges.integral.decays_apply 0

theorem integrable [OpensMeasurableSpace V] (hf : Decays f) {μ : Measure V} [μ.HasTemperateGrowth] :
    Integrable f μ :=
  have ⟨hm, C, _, hc, h⟩ := hf
  ((integrable_exp_neg_mul_norm μ hc).const_mul C).mono' hm.aestronglyMeasurable (.of_forall h)

/-- A factor of polynomial growth does no harm. -/
theorem poly_mul (hf : Decays f) {D : ℝ} {n : ℕ} (hD : ∀ x, |g x| ≤ D * (1 + ‖x‖) ^ n)
    (hg : Measurable g := by fun_prop) : Decays fun x => g x * f x := by
  obtain ⟨C, hC, c, hc, h⟩ := hf.converges.le_exp
  --> C : ℝ;  hC : C ≥ 0;  c : ℝ;  hc : c > 0;  h : ∀ (m : ℕ) (x : V), |f x| ≤ C * rexp (-c * ‖x‖)
  obtain ⟨K, hK⟩ := exists_one_add_pow_le_exp n (half_pos hc)
  --> K : ℝ;  hK : ∀ r ≥ 0, (1 + r) ^ n ≤ K * rexp (c / 2 * r)
  have : 0 ≤ D := by simpa using (abs_nonneg _).trans (hD 0)
  refine ⟨hg.mul hf.measurable, D * K * C, c / 2, half_pos hc, fun x => ?_⟩
  --> x : V  ⊢ |g x * f x| ≤ D * K * C * rexp (-(c / 2) * ‖x‖)
  grw [abs_mul, h 0, hD, hK _ (norm_nonneg x), ← mul_assoc D, mul_mul_mul_comm, ← exp_add]
  --> ⊢ D * K * C * rexp (c / 2 * ‖x‖ + -c * ‖x‖) ≤ D * K * C * rexp (-(c / 2) * ‖x‖)
  exact le_of_eq (by ring_nf)

/-- Gaussians decay exponentially. -/
theorem gaussian [OpensMeasurableSpace V] {c : ℝ} (hc : 0 < c) :
    Decays fun x : V => exp (-c * ‖x‖ ^ 2) :=
  ⟨by fun_prop, exp (c / 4), c, hc, fun x => by
    --> ⊢ |rexp (-c * ‖x‖ ^ 2)| ≤ rexp (c / 4) * rexp (-c * ‖x‖)
    rw [abs_exp, ← exp_add, exp_le_exp]
    --> ⊢ -c * ‖x‖ ^ 2 ≤ c / 4 + -c * ‖x‖
    linear_combination c * sq_nonneg (‖x‖ - 1 / 2)⟩

end Decays

end Jellium

end Jellium.Math.Analysis.Decay

section Jellium.Math.Analysis.Fourier

/-!
# The physicist's Fourier transform

Both bounds pass between positions and momenta by `hat φ k = ∫ exp (-i k · x) φ x`. Mathlib's `𝓕`
has `2 π` in its exponent, whereas ours leaves a factor `(2 π) ^ 3` in Plancherel's theorem. We work
with plain functions and convergent integrals, so that a transform has a value at every point.

## Main statements

* `hat_eq_fourier` translates to Mathlib's convention.
* `integral_conj_hat_mul` is Plancherel's theorem for functions in `L¹ ∩ L²`.
-/

open MeasureTheory Real
open scoped FourierTransform ComplexConjugate RealInnerProductSpace SchwartzMap

namespace Jellium

/-- The plane wave `exp (-i k x)`. -/
noncomputable def fourierWave (k x : Space) : ℂ := Complex.exp ((-⟪k, x⟫ : ℝ) * Complex.I)

/-- The Fourier transform, without any factor of `2 π`. -/
noncomputable def hat (φ : Space → ℂ) (k : Space) : ℂ := ∫ x, fourierWave k x * φ x

@[simp] theorem norm_fourierWave (k x : Space) : ‖fourierWave k x‖ = 1 :=
  Complex.norm_exp_ofReal_mul_I _

theorem fourierWave_comm (k x : Space) : fourierWave k x = fourierWave x k := by
  simp only [fourierWave, real_inner_comm]

theorem fourierWave_add (k x y : Space) :
    fourierWave k (x + y) = fourierWave k x * fourierWave k y := by
  simp only [fourierWave, inner_add_right, neg_add, Complex.ofReal_add, add_mul, Complex.exp_add]

theorem conj_fourierWave (k x : Space) : conj (fourierWave k x) = fourierWave k (-x) := by
  simp [fourierWave, ← Complex.exp_conj]

@[fun_prop]
theorem continuous_fourierWave : Continuous fun p : Space × Space => fourierWave p.1 p.2 := by
  unfold fourierWave
  --> ⊢ Continuous fun p => Complex.exp (↑(-⟪p.1, p.2⟫) * Complex.I)
  fun_prop

@[fun_prop]
theorem measurable_fourierWave : Measurable fun p : Space × Space => fourierWave p.1 p.2 :=
  continuous_fourierWave.measurable

theorem integrable_fourierWave_mul {X : Type*} [MeasurableSpace X] {μ : Measure X} {k x : X → Space}
    {φ : X → ℂ} (hφ : Integrable φ μ) (hk : Measurable k := by fun_prop)
    (hx : Measurable x := by fun_prop) : Integrable (fun p => fourierWave (k p) (x p) * φ p) μ :=
  hφ.bdd_mul (Measurable.aestronglyMeasurable (by fun_prop))
    (.of_forall fun _ => (norm_fourierWave ..).le)

@[fun_prop]
theorem measurable_hat {X : Type*} [MeasurableSpace X] {φ : X → Space → ℂ} {k : X → Space}
    (hφ : Measurable ↿φ) (hk : Measurable k) : Measurable fun p => hat (φ p) (k p) :=
  (StronglyMeasurable.integral_prod_right (f := fun p x => fourierWave (k p) x * φ p x)
    (Measurable.stronglyMeasurable (by fun_prop))).measurable

variable {φ χ : Space → ℂ}

theorem hat_eq_fourier (φ : Space → ℂ) (k : Space) : hat φ k = 𝓕 φ ((2 * π)⁻¹ • k) := by
  simp only [fourier_eq', hat, fourierWave, real_inner_smul_right, neg_mul,
    mul_inv_cancel_left₀ two_pi_pos.ne', smul_eq_mul, real_inner_comm]

theorem norm_hat_le (φ : Space → ℂ) (k : Space) : ‖hat φ k‖ ≤ ∫ x, ‖φ x‖ :=
  (norm_integral_le_integral_norm _).trans (by simp)

theorem continuous_hat (hφ : Integrable φ) : Continuous (hat φ) :=
  continuous_of_dominated (fun _ => (integrable_fourierWave_mul hφ).1) (by simp) hφ.norm
    (.of_forall fun _ => by fun_prop)

/-- The convolution theorem: smearing `φ` with the kernel `hat χ` multiplies its transform by
`(2 π) ^ 3 χ`. -/
theorem integral_hat_sub_mul (hχ : Integrable χ) (hφ : Integrable φ) (R : Space) :
    ∫ x, hat χ (x - R) * φ x = hat (fun k => χ k * hat φ k) (-R) := by
  simp only [hat, ← integral_mul_const, ← integral_const_mul, mul_assoc]
  --> ⊢ ∫ (x : Space) (a : Space), fourierWave (x - R) a * (χ a * φ x) = ∫ (x : Space) (a : Space), fourierWave (-R) x * (χ x * (fourierWave x a * φ a))
  rw [← integral_integral_swap (by exact integrable_fourierWave_mul (hχ.mul_prod hφ))]
  --> ⊢ ∫ (x : Space) (y : Space), fourierWave (y - R) x * (χ x * φ y) = …
  congr! 4 with k x
  --> k : Space
  --> ⊢ fourierWave (x✝ - R) k * (χ k * φ x✝) = fourierWave (-R) k * (χ k * (fourierWave k x✝ * φ x✝))
  rw [fourierWave_comm, sub_eq_add_neg, fourierWave_add, fourierWave_comm (-R)]
  --> ⊢ fourierWave k x✝ * fourierWave k (-R) * (χ k * φ x✝) = fourierWave k (-R) * (χ k * (fourierWave k x✝ * φ x✝))
  ring

/-! ### Plancherel's theorem -/

/-- The Fourier transform on `L²` is given by the integral, if that converges. -/
theorem fourier_toLp_ae_eq {V : Type*} [NormedAddCommGroup V] [InnerProductSpace ℝ V]
    [FiniteDimensional ℝ V] [MeasurableSpace V] [BorelSpace V] {φ : V → ℂ} (h1 : Integrable φ)
    (h2 : MemLp φ 2) : (𝓕 h2.toLp : Lp ℂ 2 volume) =ᵐ[volume] 𝓕 φ := by
  -- Both sides act on a test function `G` as `φ` acts on `𝓕 G`.
  refine ae_eq_of_integral_contDiff_smul_eq ((Lp.memLp _).locallyIntegrable one_le_two)
    (VectorFourier.fourierIntegral_continuous continuous_fourierChar
      continuous_inner h1).locallyIntegrable fun g hg hs => ?_
  --> g : V → ℝ;  hg : ContDiff ℝ (↑⊤) g;  hs : HasCompactSupport g
  --> ⊢ ∫ (x : V), g x • ↑↑(𝓕 (MemLp.toLp φ h2)) x = ∫ (x : V), g x • 𝓕 φ x
  let G : 𝓢(V, ℂ) :=
    (hs.comp_left Complex.ofReal_zero).toSchwartzMap (Complex.ofRealCLM.contDiff.comp hg)
  have h := congr($(Lp.fourier_toTemperedDistribution_eq h2.toLp) G)
  --> h : (𝓕 (Lp.toTemperedDistribution (MemLp.toLp φ h2))) G = (Lp.toTemperedDistribution (𝓕 (MemLp.toLp φ h2))) G
  have hflip := VectorFourier.integral_fourierIntegral_smul_eq_flip (L := innerₗ V)
    continuous_fourierChar continuous_inner (G.integrable (μ := volume)) h1
  --> hflip : ∫ (ξ : V), VectorFourier.fourierIntegral 𝐞 volume (innerₗ V) (⇑G) ξ • φ ξ ∂volume = ∫ (x : V), G x • VectorFourier.fourierIntegral 𝐞 volume (innerₗ V).flip φ x ∂volume
  simp only [TemperedDistribution.fourier_apply, Lp.toTemperedDistribution_apply] at h
  --> h : ∫ (x : V), (𝓕 G) x • ↑↑(MemLp.toLp φ h2) x = ∫ (x : V), G x • ↑↑(𝓕 (MemLp.toLp φ h2)) x
  rw [flip_innerₗ] at hflip
  --> hflip : … = ∫ (x : V), G x • VectorFourier.fourierIntegral 𝐞 volume (innerₗ V) φ x ∂volume
  exact h.symm.trans
    ((integral_congr_ae (h2.coeFn_toLp.mono fun x hx => congrArg (𝓕 G x • ·) hx)).trans hflip)

theorem memLp_hat (h1 : Integrable φ) (h2 : MemLp φ 2) : MemLp (hat φ) 2 := by
  rw [memLp_two_iff_integrable_sq_norm (continuous_hat h1).aestronglyMeasurable]
  --> ⊢ Integrable (fun x => ‖hat φ x‖ ^ 2) volume
  simp only [hat_eq_fourier]
  --> ⊢ Integrable (fun x => ‖𝓕 φ ((2 * π)⁻¹ • x)‖ ^ 2) volume
  exact ((Lp.memLp _).ae_eq (fourier_toLp_ae_eq h1 h2)).norm.integrable_sq.comp_smul
    (inv_ne_zero two_pi_pos.ne')

/-- **Plancherel's theorem.** -/
theorem integral_conj_hat_mul (hφ1 : Integrable φ) (hφ2 : MemLp φ 2) (hχ1 : Integrable χ)
    (hχ2 : MemLp χ 2) :
    ∫ k, conj (hat φ k) * hat χ k = (2 * π) ^ 3 • ∫ x, conj (φ x) * χ x := by
  simp only [hat_eq_fourier]
  --> ⊢ ∫ (k : Space), (starRingEnd ℂ) (𝓕 φ ((2 * π)⁻¹ • k)) * 𝓕 χ ((2 * π)⁻¹ • k) = …
  rw [Measure.integral_comp_inv_smul_of_nonneg _ (fun ξ => conj (𝓕 φ ξ) * 𝓕 χ ξ) two_pi_pos.le,
    finrank_euclideanSpace_fin]
  --> ⊢ (2 * π) ^ 3 • ∫ (x : Space), (starRingEnd ℂ) (𝓕 φ x) * 𝓕 χ x ∂volume = …
  refine congrArg _ ((integral_congr_ae ?_).trans
    ((Lp.inner_fourier_eq hφ2.toLp hχ2.toLp).trans (integral_congr_ae ?_)))
  --> ⊢ (fun x => (starRingEnd ℂ) (𝓕 φ x) * 𝓕 χ x) =ᵐ[volume] fun a => inner ℂ (↑↑(𝓕 (MemLp.toLp φ hφ2)) a) (↑↑(𝓕 (MemLp.toLp χ hχ2)) a)
  · filter_upwards [fourier_toLp_ae_eq hφ1 hφ2, fourier_toLp_ae_eq hχ1 hχ2] with x h h'
    --> x : Space;  h : ↑↑(𝓕 (MemLp.toLp φ hφ2)) x = 𝓕 φ x;  h' : ↑↑(𝓕 (MemLp.toLp χ hχ2)) x = 𝓕 χ x
    --> ⊢ (starRingEnd ℂ) (𝓕 φ x) * 𝓕 χ x = inner ℂ (↑↑(𝓕 (MemLp.toLp φ hφ2)) x) (↑↑(𝓕 (MemLp.toLp χ hχ2)) x)
    simp [h, h', mul_comm]
  --> ⊢ (fun a => inner ℂ (↑↑(MemLp.toLp φ hφ2) a) (↑↑(MemLp.toLp χ hχ2) a)) =ᵐ[volume] fun x => (starRingEnd ℂ) (φ x) * χ x
  · filter_upwards [hφ2.coeFn_toLp, hχ2.coeFn_toLp] with x h h'
    --> x : Space;  h : ↑↑(MemLp.toLp φ hφ2) x = φ x;  h' : ↑↑(MemLp.toLp χ hχ2) x = χ x
    --> ⊢ inner ℂ (↑↑(MemLp.toLp φ hφ2) x) (↑↑(MemLp.toLp χ hχ2) x) = (starRingEnd ℂ) (φ x) * χ x
    simp [h, h', mul_comm]

theorem lintegral_enorm_sq_eq {X : Type*} [MeasurableSpace X] {μ : Measure X} {f : X → ℂ}
    (hf : MemLp f 2 μ) : ∫⁻ x, ‖f x‖ₑ ^ 2 ∂μ = .ofReal (∫ x, ‖f x‖ ^ 2 ∂μ) := by
  simp [ofReal_integral_eq_lintegral_ofReal hf.norm.integrable_sq (.of_forall fun _ => sq_nonneg _)]

/-- Plancherel's theorem. -/
theorem lintegral_enorm_hat_sq (h1 : Integrable φ) (h2 : MemLp φ 2) :
    ∫⁻ k, ‖hat φ k‖ₑ ^ 2 = .ofReal ((2 * π) ^ 3) * ∫⁻ x, ‖φ x‖ₑ ^ 2 := by
  have h := integral_conj_hat_mul h1 h2 h1 h2
  --> h : ∫ (k : Space), (starRingEnd ℂ) (hat φ k) * hat φ k = (2 * π) ^ 3 • ∫ (x : Space), (starRingEnd ℂ) (φ x) * φ x
  simp only [Complex.conj_mul', Complex.real_smul] at h
  --> h : ∫ (k : Space), ↑‖hat φ k‖ ^ 2 = ↑((2 * π) ^ 3) * ∫ (x : Space), ↑‖φ x‖ ^ 2
  rw [lintegral_enorm_sq_eq (memLp_hat h1 h2), lintegral_enorm_sq_eq h2,
    ← ENNReal.ofReal_mul (by positivity)]
  --> ⊢ ENNReal.ofReal (∫ (x : Space), ‖hat φ x‖ ^ 2) = ENNReal.ofReal ((2 * π) ^ 3 * ∫ (x : Space), ‖φ x‖ ^ 2)
  exact congrArg _ (mod_cast h)

/-! ### Derivatives and symmetries -/

/-- A derivative multiplies the transform by `i k`. -/
theorem hat_lineDerivOp (φ : 𝓢(Space, ℂ)) (v k : Space) :
    hat ⇑(LineDeriv.lineDerivOp v φ) k = Complex.I * ⟪k, v⟫ * hat φ k := by
  have : (inner ℝ · v).HasTemperateGrowth := by fun_prop
  simp only [hat_eq_fourier, ← SchwartzMap.fourier_coe, φ.fourier_lineDerivOp_eq]
  --> ⊢ ((2 * ↑π * Complex.I) • (SchwartzMap.smulLeftCLM ℂ fun x => ⟪x, v⟫) (𝓕 φ)) ((2 * π)⁻¹ • k) = Complex.I * ↑⟪k, v⟫ * (𝓕 φ) ((2 * π)⁻¹ • k)
  simp [this, inner_smul_left, field]

theorem hat_comp_isometry (φ : Space → ℂ) (Q : Space ≃ₗᵢ[ℝ] Space) (k : Space) :
    hat (φ ∘ Q) k = hat φ (Q k) := by
  simp only [hat_eq_fourier, fourier_comp_linearIsometry, map_smul]

theorem conj_hat (g : Space → ℂ) (y : Space) : conj (hat g y) = hat (fun q => conj (g q)) (-y) := by
  simp [hat, ← integral_conj, fourierWave_comm y, fourierWave_comm (-y), conj_fourierWave]

end Jellium

end Jellium.Math.Analysis.Fourier

section Jellium.Math.Analysis.Radial

/-!
# Radial integrals and the Coulomb singularity

In three dimensions `1 / r` is integrable near the origin, and bounded away from it. So a set of
finite volume has a bounded potential, and every trial state has a finite Coulomb energy. We have to
prove this, since Lean gives a divergent integral the value 0.

## Main statements

* `integral_comp_norm_space`: `∫ f ‖x‖ = 4 π ∫ r² f r`.
* `exists_integrable_one_div_norm_le`: `1 / r` lies in `L¹ + L^∞`.
* `integrable_one_div_norm_sub_apply_mul`: the repulsion of two electrons has a mean.
-/

open MeasureTheory Set Metric Real

namespace Jellium

theorem volume_real_ball_space {R : ℝ} (hR : 0 ≤ R) :
    volume.real (ball (0 : Space) R) = R ^ 3 * (π * 4 / 3) := by
  rw [Measure.real, EuclideanSpace.volume_ball_fin_three, ENNReal.toReal_mul, ENNReal.toReal_pow,
    ENNReal.toReal_ofReal hR, ENNReal.toReal_ofReal (by positivity)]

/-- The integral of a radial function. -/
theorem integral_comp_norm_space (f : ℝ → ℝ) :
    ∫ x : Space, f ‖x‖ = 4 * π * ∫ r in Ioi 0, r ^ 2 * f r := by
  rw [integral_fun_norm_addHaar, volume_real_ball_space zero_le_one]
  --> ⊢ Module.finrank ℝ Space • (1 ^ 3 * (π * 4 / 3)) • ∫ (y : ℝ) in Ioi 0, y ^ (Module.finrank ℝ Space - 1) • f y = …
  simp only [finrank_euclideanSpace_fin, smul_eq_mul]
  --> ⊢ 3 • (1 ^ 3 * (π * 4 / 3) * ∫ (y : ℝ) in Ioi 0, y ^ (3 - 1) * f y) = 4 * π * ∫ (r : ℝ) in Ioi 0, r ^ 2 * f r
  ring

/-- The integral of a radial function over a ball. -/
theorem integral_ball_comp_norm {R : ℝ} (hR : 0 ≤ R) (f : ℝ → ℝ) :
    ∫ x : Space in ball 0 R, f ‖x‖ = 4 * π * ∫ r in 0..R, r ^ 2 * f r := by
  rw [intervalIntegral.integral_of_le hR, integral_Ioc_eq_integral_Ioo, ← Ioi_inter_Iio,
    ← setIntegral_indicator measurableSet_Iio, ← integral_indicator measurableSet_ball]
  --> ⊢ ∫ (x : Space), (ball 0 R).indicator (fun x => f ‖x‖) x = 4 * π * ∫ (x : ℝ) in Ioi 0, (Iio R).indicator (fun t => t ^ 2 * f t) x ∂volume
  simpa [indicator] using integral_comp_norm_space ((Iio R).indicator f)

/-- The Coulomb singularity is integrable. -/
theorem locallyIntegrable_one_div_norm : LocallyIntegrable fun x : Space => 1 / ‖x‖ :=
  locallyIntegrable_of_norm_le_rpow (α := 1) (C := 1) (by simp) (by simp)
    (.of_forall fun x => by simp [Real.rpow_neg_one])
    (Measurable.aestronglyMeasurable (by fun_prop))

/-- The Coulomb potential exceeds `1` by at most an integrable function. -/
theorem exists_integrable_one_div_norm_le :
    ∃ g : Space → ℝ, Integrable g ∧ 0 ≤ g ∧ ∀ x, 1 / ‖x‖ ≤ g x + 1 := by
  refine ⟨(closedBall 0 1).indicator fun x => 1 / ‖x‖,
    (locallyIntegrable_one_div_norm.integrableOn_isCompact
      (isCompact_closedBall _ _)).integrable_indicator measurableSet_closedBall,
    indicator_nonneg fun _ _ => by positivity, fun x => ?_⟩
  --> x : Space  ⊢ 1 / ‖x‖ ≤ (closedBall 0 1).indicator (fun x => 1 / ‖x‖) x + 1
  by_cases h : ‖x‖ ≤ 1
  --> h : ‖x‖ ≤ 1
  · simp [h]
  --> h : ¬‖x‖ ≤ 1
  · simpa [h] using inv_le_one_of_one_le₀ (not_le.1 h).le

theorem integrableOn_one_div_norm_sub {s : Set Space} (hs : volume s ≠ ⊤) (r : Space) :
    IntegrableOn (fun y => 1 / ‖r - y‖) s := by
  obtain ⟨g, hg, -, hle⟩ := exists_integrable_one_div_norm_le
  --> g : Space → ℝ;  hg : Integrable g volume;  hle : ∀ (x : Space), 1 / ‖x‖ ≤ g x + 1
  exact ((hg.comp_sub_left r).integrableOn.add (integrableOn_const (C := 1) hs)).mono'
    (Measurable.aestronglyMeasurable (by fun_prop)) (.of_forall fun y => by simpa using hle _)

/-- The potential of a uniformly charged set of finite volume is bounded. -/
theorem exists_setIntegral_one_div_norm_sub_le {s : Set Space} (hs : volume s ≠ ⊤) :
    ∃ C, ∀ r, ∫ y in s, 1 / ‖r - y‖ ≤ C := by
  obtain ⟨g, hg, h0, hle⟩ := exists_integrable_one_div_norm_le
  --> g : Space → ℝ;  hg : Integrable g volume;  h0 : 0 ≤ g;  hle : ∀ (x : Space), 1 / ‖x‖ ≤ g x + 1
  refine ⟨(∫ y, g y) + ∫ _ in s, 1, fun r => ?_⟩
  --> r : Space  ⊢ ∫ (y : Space) in s, 1 / ‖r - y‖ ≤ (∫ (y : Space), g y) + ∫ (x : Space) in s, 1
  have h1 : IntegrableOn (fun _ => (1 : ℝ)) s := integrableOn_const hs
  --> h1 : IntegrableOn (fun x => 1) s volume
  have hr := hg.comp_sub_left r
  --> hr : Integrable (fun t => g (r - t)) volume
  refine (integral_mono (integrableOn_one_div_norm_sub hs r) (hr.integrableOn.add h1)
    fun y => hle _).trans ?_
  --> ⊢ ∫ (x : Space) in s, ((fun t => g (r - t)) + fun x => 1) x ≤ (∫ (y : Space), g y) + ∫ (x : Space) in s, 1
  rw [integral_add' hr.integrableOn h1, ← integral_sub_left_eq_self g volume r]
  --> ⊢ ∫ (a : Space) in s, g (r - a) ∂volume + ∫ (a : Space) in s, 1 ∂volume ≤ (∫ (x : Space), g (r - x)) + ∫ (x : Space) in s, 1
  exact add_le_add_left (setIntegral_le_integral hr (.of_forall fun y => h0 (r - y))) _

/-- A finite charge has a finite Coulomb energy with a uniformly charged set of finite volume. -/
theorem integrable_prod_one_div_norm_sub {X : Type*} [MeasurableSpace X] (μ : Measure X)
    [IsFiniteMeasure μ] {r : X → Space} (hr : Measurable r) {s : Set Space} (hs : volume s ≠ ⊤) :
    Integrable (fun p : X × Space => 1 / ‖r p.1 - p.2‖) (μ.prod (volume.restrict s)) := by
  obtain ⟨C, hC⟩ := exists_setIntegral_one_div_norm_sub_le hs
  --> C : ℝ;  hC : ∀ (r : Space), ∫ (y : Space) in s, 1 / ‖r - y‖ ≤ C
  have hm : AEStronglyMeasurable (fun p : X × Space => 1 / ‖r p.1 - p.2‖)
      (μ.prod (volume.restrict s)) :=
    Measurable.aestronglyMeasurable (by fun_prop)
  refine (integrable_prod_iff hm).2 ⟨.of_forall fun x => integrableOn_one_div_norm_sub hs (r x),
    .of_bound hm.norm.integral_prod_right' C (.of_forall fun x => ?_)⟩
  --> x : X  ⊢ ‖∫ (y : Space) in s, ‖1 / ‖r (x, y).1 - (x, y).2‖‖‖ ≤ C
  rw [Real.norm_of_nonneg (by positivity)]
  --> ⊢ ∫ (y : Space) in s, ‖1 / ‖r (x, y).1 - (x, y).2‖‖ ≤ C
  simpa using hC (r x)

/-- The repulsion of two electrons is integrable on every bounded set of configurations. -/
theorem locallyIntegrable_one_div_norm_sub_apply {N : ℕ} (i j : Fin N) :
    LocallyIntegrable fun x : Fin N → Space => 1 / ‖x i - x j‖ := by
  obtain rfl | hij := eq_or_ne i j
  --> ⊢ LocallyIntegrable (fun x => 1 / ‖x i - x i‖) volume
  · simpa using locallyIntegrable_const (0 : ℝ)
  --> hij : i ≠ j
  obtain ⟨N, rfl⟩ := Nat.exists_eq_succ_of_ne_zero i.pos.ne'
  --> i j : Fin N.succ
  obtain ⟨k, rfl⟩ := Fin.exists_succAbove_eq hij
  --> k : Fin N;  hij : j.succAbove k ≠ j
  --> ⊢ LocallyIntegrable (fun x => 1 / ‖x (j.succAbove k) - x j‖) volume
  refine fun x => ⟨ball x 1, ball_mem_nhds _ one_pos, ?_⟩
  --> x : Fin N.succ → Space  ⊢ IntegrableOn (fun x => 1 / ‖x (j.succAbove k) - x j‖) (ball x 1) volume
  have (l : Fin (N + 1)) : IsFiniteMeasure (volume.restrict (ball (x l) 1)) :=
    isFiniteMeasure_restrict.2 measure_ball_ne_top
  rw [IntegrableOn, ball_pi _ one_pos, volume_pi, Measure.restrict_pi_pi]
  -- On a product of balls, integrate over electron `j` first. It acts as a uniformly charged ball.
  --> ⊢ Integrable (fun x => 1 / ‖x (j.succAbove k) - x j‖) (Measure.pi fun i => volume.restrict (ball (x i) 1))
  have h := (measurePreserving_piFinSuccAbove
    (fun l => volume.restrict (ball (x l) 1)) j).integrable_comp_of_integrable
    (integrable_prod_one_div_norm_sub (.pi fun l => volume.restrict (ball (x (j.succAbove l)) 1))
      (measurable_pi_apply k) (s := ball (x j) 1) measure_ball_ne_top).swap
  --> h : Integrable (((fun p => 1 / ‖p.1 k - p.2‖) ∘ Prod.swap) ∘ ⇑(MeasurableEquiv.piFinSuccAbove (fun l => Space) j)) (Measure.pi fun l => volume.restrict (ball (x l) 1))
  simpa [Function.comp_def, Fin.removeNth] using h

/-- The repulsion of two electrons is integrable against a continuous density with compact
support. -/
theorem integrable_one_div_norm_sub_apply_mul {N : ℕ} (i j : Fin N) {f : (Fin N → Space) → ℝ}
    (hf : Continuous f) (hs : HasCompactSupport f) :
    Integrable fun x => 1 / ‖x i - x j‖ * f x :=
  (locallyIntegrable_one_div_norm_sub_apply i j).integrable_smul_right_of_hasCompactSupport hf hs

end Jellium

end Jellium.Math.Analysis.Radial

section Jellium.Math.Analysis.Exponential

/-!
# Exponential decay on a line

Our quadrature rules need integrands that decay in a strip about the real axis. Here are two
elementary facts for that: the integral of `exp (-σ |x|)`, and the bound
`|exp (-s z²)| ≤ exp (s Y² - s x²)` for `z = x + i y` with `|y| ≤ Y`.
-/

open MeasureTheory Filter Topology Real Set
open Complex (I)
open scoped Shortcuts

namespace Jellium.Math

variable {Y σ : ℝ}

/-- The integral of the two-sided exponential. -/
theorem integral_exp_neg_mul_abs (hσ : 0 < σ) :
    Integrable (fun x => exp (-σ * |x|)) ∧ ∫ x, exp (-σ * |x|) = 2 / σ := by
  have h : ∫ x, exp (-σ * |x|) = 2 / σ := by
    rw [integral_comp_abs (f := fun x => exp (-σ * x)), integral_exp_mul_Ioi (neg_neg_of_pos hσ),
      mul_zero, exp_zero, neg_div_neg_eq, mul_one_div]
  exact ⟨.of_integral_ne_zero (h ▸ by positivity), h⟩

/-- The size of a Gaussian in a strip. -/
theorem norm_cexp_neg_mul_sq_le {s : ℝ} (hs : 0 ≤ s) {z : ℂ} (hz : |z.im| ≤ Y) :
    ‖Complex.exp (-s * z ^ 2)‖ ≤ exp (s * Y ^ 2 - s * z.re ^ 2) := by
  rw [Complex.norm_exp, exp_le_exp, ← Complex.ofReal_neg, Complex.re_ofReal_mul, sq z,
    Complex.mul_re]
  --> ⊢ -s * (z.re * z.re - z.im * z.im) ≤ s * Y ^ 2 - s * z.re ^ 2
  linear_combination s * sq_le_sq' (abs_le.1 hz).1 (abs_le.1 hz).2

end Jellium.Math

end Jellium.Math.Analysis.Exponential

section Jellium.Math.Analysis.Gaussians

/-!
# Gaussians and Fourier transforms

The Coulomb potential isn't integrable, so it has no Fourier integral. But it is a mixture of
Gaussians, `1 / r = 2 / √π ∫₀^∞ exp (-t² r²) dt`, and we can transform each of these. The numerics
call a Gaussian a *bell*.

We also collect the rules for `hat`, and the closure properties of `IsSchwartz`. That is a predicate
on plain functions, which spares us the coercions of Mathlib's Schwartz space.

## Main statements

* `hat_gaussian`: the transform of a Gaussian.
* `integral_coulombHat_mul_hat`: `∫ 4 π / q² hat f q = (2 π) ^ 3 ∫ f r / r`, for bounded and
  integrable `f`.
* `hat_hat_of_integrable`: Fourier inversion.
-/

open MeasureTheory Filter Topology Set Real
open scoped Shortcuts ComplexConjugate SchwartzMap FourierTransform

namespace Jellium.Math

/-- The Gaussian `exp (-a x²)`. -/
noncomputable def gaussian (a : ℝ) (x : Space) : ℝ := exp (-a * ‖x‖ ^ 2)

/-- The integral of the Gaussian `exp (-a x²)` over space. -/
noncomputable def gaussianMass (a : ℝ) : ℝ := √(π / a) ^ 3

variable {a b : ℝ} {f g : Space → ℂ}

@[fun_prop]
theorem continuous_gaussian : Continuous fun p : ℝ × Space => gaussian p.1 p.2 := by
  unfold gaussian; fun_prop

theorem gaussian_pos (a : ℝ) (x : Space) : 0 < gaussian a x := exp_pos _

theorem gaussian_le_one (ha : 0 ≤ a) (x : Space) : gaussian a x ≤ 1 :=
  exp_le_one_iff.2 (mul_nonpos_of_nonpos_of_nonneg (neg_nonpos.2 ha) (sq_nonneg _))

theorem norm_gaussian (a : ℝ) (x : Space) : ‖(gaussian a x : ℂ)‖ = gaussian a x :=
  Complex.norm_of_nonneg (gaussian_pos a x).le

theorem gaussian_add (a b : ℝ) (x : Space) : gaussian (a + b) x = gaussian a x * gaussian b x := by
  simp only [gaussian, neg_add, add_mul, exp_add]

theorem gaussian_zero (x : Space) : gaussian 0 x = 1 := by simp [gaussian]

theorem gaussian_neg (a : ℝ) (x : Space) : gaussian a (-x) = gaussian a x := by
  rw [gaussian, norm_neg, gaussian]

theorem gaussian_smul (a c : ℝ) (x : Space) : gaussian a (c • x) = gaussian (a * c ^ 2) x := by
  simp only [gaussian, norm_smul, mul_pow, norm_eq_abs, sq_abs, neg_mul, mul_assoc]

theorem gaussianMass_pos (ha : 0 < a) : 0 < gaussianMass a := by unfold gaussianMass; positivity

theorem gaussianMass_mul_dual (ha : 0 < a) :
    gaussianMass a * gaussianMass (4 * a)⁻¹ = (2 * π) ^ 3 := by
  rw [gaussianMass, gaussianMass, ← mul_pow, ← sqrt_mul (by positivity), ← sqrt_sq two_pi_pos.le]
  --> ⊢ √(π / a * (π / (4 * a)⁻¹)) ^ 3 = √((2 * π) ^ 2) ^ 3
  exact congrArg (√· ^ 3) (by field)

/-- The Fourier transform of a Gaussian is a Gaussian. -/
theorem hat_gaussian (ha : 0 < a) (k : Space) :
    hat (gaussian a ·) k = gaussianMass a * gaussian (4 * a)⁻¹ k := by
  refine .trans ?_ ((GaussianFourier.integral_cexp_neg_mul_sq_norm_add (b := a) ha (-.I) k).trans
    (congrArg₂ HMul.hMul ?_ ?_))
  --> ⊢ hat (fun x => ↑(gaussian a x)) k = ∫ (v : Space), Complex.exp (-↑a * ↑‖v‖ ^ 2 + -Complex.I * ↑(inner ℝ k v))
  · exact integral_congr_ae (.of_forall fun x => by
      --> x : Space  ⊢ (fun x => fourierWave k x * (fun x => ↑(gaussian a x)) x) x = (fun v => …) x
      push_cast [fourierWave, gaussian, ← Complex.exp_add]; /-> ⊢ Complex.exp (-↑(inner ℝ k x) * Complex.I + -↑a * ↑‖x‖ ^ 2) = Complex.exp (-↑a * ↑‖x‖ ^ 2 + -Complex.I * ↑(inner ℝ k x)) -/ ring_nf)
  --> ⊢ (↑π / ↑a) ^ (↑(Module.finrank ℝ Space) / 2) = ↑(gaussianMass a)
  · rw [gaussianMass, ← rpow_natCast, ← rpow_div_two_eq_sqrt _ (by positivity),
      Complex.ofReal_cpow (by positivity)]
    --> ⊢ (↑π / ↑a) ^ (↑(Module.finrank ℝ Space) / 2) = ↑(π / a) ^ ↑(↑3 / 2)
    simp
  --> ⊢ Complex.exp ((-Complex.I) ^ 2 * ↑‖k‖ ^ 2 / (4 * ↑a)) = ↑(gaussian (4 * a)⁻¹ k)
  · push_cast [gaussian]; /-> ⊢ Complex.exp ((-Complex.I) ^ 2 * ↑‖k‖ ^ 2 / (4 * ↑a)) = Complex.exp (-(4 * ↑a)⁻¹ * ↑‖k‖ ^ 2) -/ exact congrArg _ (by linear_combination ‖k‖ ^ 2 / (4 * a) * Complex.I_sq)

theorem integral_gaussian_eq_mass (ha : 0 < a) : ∫ x, gaussian a x = gaussianMass a := by
  simpa [hat, fourierWave, gaussian.eq_1 _ 0, integral_complex_ofReal] using hat_gaussian ha 0

theorem integrable_gaussian (ha : 0 < a) : Integrable (gaussian a) :=
  .of_integral_ne_zero ((integral_gaussian_eq_mass ha).trans_ne (gaussianMass_pos ha).ne')

/-- The product of Gaussians at `x` and at `x + d`. -/
theorem gaussian_mul_gaussian (h : a + b ≠ 0) (x d : Space) :
    gaussian a x * gaussian b (x + d) =
      gaussian (a * b / (a + b)) d * gaussian (a + b) (x + (b / (a + b)) • d) := by
  simp only [gaussian, ← exp_add, norm_add_sq_real, norm_smul, real_inner_smul_right, mul_pow,
    norm_eq_abs, sq_abs]
  --> ⊢ rexp (-a * ‖x‖ ^ 2 + -b * (‖x‖ ^ 2 + 2 * inner ℝ x d + ‖d‖ ^ 2)) = rexp (-(a * b / (a + b)) * ‖d‖ ^ 2 + -(a + b) * (‖x‖ ^ 2 + 2 * (b / (a + b) * inner ℝ x d) + (b / (a + b)) ^ 2 * ‖d‖ ^ 2))
  exact congrArg _ (by field)

/-- The convolution of two Gaussians is a Gaussian. -/
theorem integral_gaussian_mul_gaussian (h : 0 < a + b) (d : Space) :
    ∫ x, gaussian a x * gaussian b (x + d) =
      gaussian (a * b / (a + b)) d * gaussianMass (a + b) := by
  simp only [gaussian_mul_gaussian h.ne', integral_const_mul, integral_add_right_eq_self,
    integral_gaussian_eq_mass h]

/-! ### Rules for the Fourier transform -/

theorem fourierWave_neg (k x : Space) : fourierWave (-k) x = fourierWave k (-x) := by
  simp only [fourierWave, inner_neg_left, inner_neg_right]

theorem fourierWave_zero (k : Space) : fourierWave k 0 = 1 := by simp [fourierWave]

theorem fourierWave_smul (c : ℝ) (k x : Space) : fourierWave (c • k) x = fourierWave k (c • x) := by
  simp only [fourierWave, real_inner_smul_left, real_inner_smul_right]

theorem hat_comp_add (f : Space → ℂ) (p k : Space) :
    hat (fun x => f (x + p)) k = fourierWave k (-p) * hat f k := by
  rw [hat, ← integral_add_left_eq_self _ (-p)]
  --> ⊢ ∫ (x : Space), fourierWave k (-p + x) * f (-p + x + p) ∂volume = fourierWave k (-p) * hat f k
  simp only [neg_add_cancel_comm, fourierWave_add, mul_assoc, integral_const_mul, hat]

theorem hat_comp_neg (f : Space → ℂ) (k : Space) : hat (fun x => f (-x)) k = hat f (-k) := by
  rw [hat, ← integral_neg_eq_self]
  --> ⊢ ∫ (x : Space), fourierWave k (-x) * f (- -x) = hat f (-k)
  simp only [neg_neg, hat, fourierWave_neg]

theorem hat_const_mul (c : ℂ) (f : Space → ℂ) (k : Space) :
    hat (fun x => c * f x) k = c * hat f k := by
  simp only [hat, mul_left_comm _ c, integral_const_mul]

theorem hat_add (hf : Integrable f) (hg : Integrable g) (k : Space) :
    hat (fun x => f x + g x) k = hat f k + hat g k := by
  simp only [hat, mul_add]
  --> ⊢ ∫ (x : Space), fourierWave k x * f x + fourierWave k x * g x = (∫ (x : Space), fourierWave k x * f x) + ∫ (x : Space), fourierWave k x * g x
  exact integral_add (integrable_fourierWave_mul hf) (integrable_fourierWave_mul hg)

theorem hat_sub (hf : Integrable f) (hg : Integrable g) (k : Space) :
    hat (fun x => f x - g x) k = hat f k - hat g k :=
  eq_sub_of_add_eq (by simp only [← hat_add (hf.sub' hg) hg, sub_add_cancel])

theorem hat_sum {ι : Type*} {s : Finset ι} {f : ι → Space → ℂ} (hf : ∀ i ∈ s, Integrable (f i))
    (k : Space) : hat (fun x => ∑ i ∈ s, f i x) k = ∑ i ∈ s, hat (f i) k := by
  simp only [hat, Finset.mul_sum]
  --> ⊢ ∫ (x : Space), ∑ i ∈ s, fourierWave k x * f i x = ∑ i ∈ s, ∫ (x : Space), fourierWave k x * f i x
  exact integral_finsetSum _ fun i hi => integrable_fourierWave_mul (hf i hi)

/-- The Fourier transform is symmetric for the bilinear pairing. -/
theorem integral_hat_mul (hf : Integrable f) (hg : Integrable g) :
    ∫ x, hat f x * g x = ∫ k, f k * hat g k := by
  simpa only [sub_zero, neg_zero, hat.eq_1 _ 0, fourierWave_comm 0, fourierWave_zero, one_mul] using
    integral_hat_sub_mul hf hg 0

/-- Parseval's formula against a Gaussian. -/
theorem integral_gaussian_mul_hat (ha : 0 < a) (hf : Integrable f) :
    ∫ k, gaussian a k * hat f k = gaussianMass a * ∫ x, gaussian (4 * a)⁻¹ x * f x := by
  simp only [← integral_hat_mul (f := (gaussian a ·)) (integrable_gaussian ha).ofReal hf,
    hat_gaussian ha, mul_assoc, integral_const_mul]

theorem memLp_two_of_bounded (hf : Integrable f) (hb : ∀ x, ‖f x‖ ≤ b) : MemLp f 2 :=
  (memLp_two_iff_integrable_sq_norm hf.1).2 <| by
    --> ⊢ Integrable (fun x => ‖f x‖ ^ 2) volume
    simpa only [sq, norm_mul] using (hf.mul_bdd hf.1 (.of_forall hb)).norm

/-- A nonnegative Fourier transform of a bounded function is integrable. -/
theorem integral_hat_le (hf : Integrable f) (hb : ∀ x, ‖f x‖ ≤ b) (h : ∀ k, 0 ≤ (hat f k).re) :
    Integrable (fun k => (hat f k).re) ∧ ∫ k, (hat f k).re ≤ (2 * π) ^ 3 * b := by
  have hc := continuous_hat hf
  -- Damp the transform by an ever wider Gaussian, and use Fatou's lemma.
  --> hc : Continuous (hat f)
  have key : ∫⁻ k, .ofReal (hat f k).re ≤ .ofReal ((2 * π) ^ 3 * b) := by
    have hlim (k) : liminf (fun a => ENNReal.ofReal (gaussian a k * hat f k).re) (𝓝[>] 0) =
        .ofReal (hat f k).re :=
      (ENNReal.tendsto_ofReal (tendsto_nhdsWithin_of_tendsto_nhds
        (Continuous.tendsto' (by fun_prop) _ _ (by simp [gaussian_zero])))).liminf_eq
    rw [← funext hlim]
    --> ⊢ ∫⁻ (x : Space), liminf (fun a => ENNReal.ofReal (↑(gaussian a x) * hat f x).re) (𝓝[>] 0) ≤ ENNReal.ofReal ((2 * π) ^ 3 * b)
    refine (lintegral_liminf_le fun a => (Continuous.measurable (by fun_prop)).ennreal_ofReal).trans
      (liminf_le_of_frequently_le'
        (Eventually.frequently (eventually_nhdsWithin_of_forall fun a (ha : 0 < a) => ?_)))
    --> a : ℝ;  ha : 0 < a
    --> ⊢ ∫⁻ (a_1 : Space), ENNReal.ofReal (↑(gaussian a a_1) * hat f a_1).re ≤ ENNReal.ofReal ((2 * π) ^ 3 * b)
    have hi : Integrable fun k => gaussian a k * hat f k :=
      (integrable_gaussian ha).ofReal.mul_bdd hc.aestronglyMeasurable (.of_forall (norm_hat_le f))
    refine (ofReal_integral_eq_lintegral_ofReal hi.re (.of_forall fun k => ?_)).ge.trans
      (ENNReal.ofReal_le_ofReal ?_)
    --> k : Space  ⊢ 0 k ≤ (fun x => RCLike.re (↑(gaussian a x) * hat f x)) k
    · simpa using mul_nonneg (gaussian_pos a k).le (h k)
    -- In space, the damped integral is an average of `f`.
    --> ⊢ ∫ (x : Space), RCLike.re (↑(gaussian a x) * hat f x) ≤ (2 * π) ^ 3 * b
    rw [integral_re hi, integral_gaussian_mul_hat ha hf, ← gaussianMass_mul_dual ha, mul_assoc,
      ← integral_gaussian_eq_mass (a := _⁻¹) (by positivity), ← integral_mul_const]
    --> ⊢ RCLike.re (↑(gaussianMass a) * ∫ (x : Space), ↑(gaussian (4 * a)⁻¹ x) * f x) ≤ gaussianMass a * ∫ (a_1 : Space), gaussian (4 * a)⁻¹ a_1 * b
    exact (RCLike.re_le_norm _).trans <|
      norm_mul_le_of_le (Complex.norm_of_nonneg (gaussianMass_pos ha).le).le <|
      norm_integral_le_of_norm_le ((integrable_gaussian (by positivity)).mul_const b) <|
      .of_forall fun x => norm_mul_le_of_le (norm_gaussian _ _).le (hb x)
  have hm := (Complex.continuous_re.comp' hc).aestronglyMeasurable (μ := volume)
  --> hm : AEStronglyMeasurable (fun x => (hat f x).re) volume
  exact ⟨⟨hm, (hasFiniteIntegral_iff_ofReal (.of_forall h)).2 (key.trans_lt ENNReal.ofReal_lt_top)⟩,
    (integral_eq_lintegral_of_nonneg_ae (.of_forall h) hm).trans_le (ENNReal.toReal_le_of_le_ofReal
      (mul_nonneg (by positivity) ((norm_nonneg _).trans (hb 0))) key)⟩

/-! ### The Coulomb potential -/

/-- The Fourier transform of `1 / r`. -/
noncomputable def coulombHat (q : Space) : ℝ := 4 * π / ‖q‖ ^ 2

theorem coulombHat_nonneg (q : Space) : 0 ≤ coulombHat q := by unfold coulombHat; positivity

/-- `4π / q²` is integrable near the origin. -/
theorem integral_coulombHat_near (ha : 0 < a) :
    ∫ q : Space, (if ‖q‖ ≤ a then coulombHat q else 0) = (4 * π) ^ 2 * a := by
  refine (integral_comp_norm_space fun r => if r ≤ a then 4 * π / r ^ 2 else 0).trans ?_
  --> ⊢ (4 * π * ∫ (r : ℝ) in Ioi 0, r ^ 2 * if r ≤ a then 4 * π / r ^ 2 else 0) = (4 * π) ^ 2 * a
  rw [setIntegral_congr_fun (g := (Iic a).indicator fun _ => 4 * π) measurableSet_Ioi
      fun r (hr : 0 < r) => by
        --> r : ℝ;  hr : 0 < r
        --> ⊢ (r ^ 2 * if r ≤ a then 4 * π / r ^ 2 else 0) = (Iic a).indicator (fun x => 4 * π) r
        simp only [mul_ite, mul_div_cancel₀ _ (pow_pos hr 2).ne', mul_zero, indicator_apply,
          mem_Iic],
    setIntegral_indicator measurableSet_Iic, Ioi_inter_Iic, setIntegral_const,
    volume_real_Ioc_of_le ha.le, smul_eq_mul]
  --> ⊢ 4 * π * ((a - 0) * (4 * π)) = (4 * π) ^ 2 * a
  ring

/-- `4π / q²` is square integrable away from the origin. -/
theorem integral_coulombHat_far (ha : 0 < a) :
    ∫ q : Space, (if ‖q‖ ≤ a then 0 else coulombHat q ^ 2) = (4 * π) ^ 3 / a := by
  refine (integral_comp_norm_space fun r => if r ≤ a then 0 else (4 * π / r ^ 2) ^ 2).trans ?_
  --> ⊢ (4 * π * ∫ (r : ℝ) in Ioi 0, r ^ 2 * if r ≤ a then 0 else (4 * π / r ^ 2) ^ 2) = (4 * π) ^ 3 / a
  rw [setIntegral_congr_fun (g := (Ioi a).indicator fun r => (4 * π) ^ 2 * r ^ (-2 : ℝ))
      measurableSet_Ioi fun r (hr : 0 < r) => by by_cases h : r ≤ a <;> simp [← not_le, h, field],
    setIntegral_indicator measurableSet_Ioi, Ioi_inter_Ioi, sup_of_le_right ha.le,
    integral_const_mul, integral_Ioi_rpow_of_lt (by norm_num) ha]
  --> ⊢ 4 * π * ((4 * π) ^ 2 * (-a ^ (-2 + 1) / (-2 + 1))) = (4 * π) ^ 3 / a
  norm_num [rpow_neg_one]
  --> ⊢ 4 * π * ((4 * π) ^ 2 * a⁻¹) = (4 * π) ^ 3 / a
  ring

/-- If `k` is a mixture of nonnegative functions, we may integrate against each of them in turn. -/
private theorem integral_mixture {K : ℝ → Space → ℝ} {k : Space → ℝ} (hK : Measurable K.uncurry)
    (h₀ : ∀ t x, 0 ≤ K t x) (h : ∀ x ≠ 0, ∫ t in Ioi 0, K t x = k x ∧ k x ≠ 0)
    (hf : AEStronglyMeasurable f)
    (hi : Integrable fun x => k x * f x) : ∫ x, k x * f x = ∫ t in Ioi 0, ∫ x, K t x * f x := by
  have hae := (volume.ae_ne 0).mono h
  --> hae : ∀ᵐ (x : Space), ∫ (t : ℝ) in Ioi 0, K t x = k x ∧ k x ≠ 0
  rw [integral_integral_swap]
  --> ⊢ ∫ (x : Space), ↑(k x) * f x = ∫ (y : Space), ∫ (x : ℝ) in Ioi 0, ↑(K x y) * f y
  · exact integral_congr_ae (hae.mono fun x h => by
      --> x : Space;  h : ∫ (t : ℝ) in Ioi 0, K t x = k x ∧ k x ≠ 0
      --> ⊢ (fun x => ↑(k x) * f x) x = (fun y => ∫ (x : ℝ) in Ioi 0, ↑(K x y) * f y) x
      simp only [integral_mul_const, integral_complex_ofReal, h.1])
  --> ⊢ Integrable (Function.uncurry fun t x => ↑(K t x) * f x) ((volume.restrict (Ioi 0)).prod volume)
  refine (integrable_prod_iff' (hK.complex_ofReal.aestronglyMeasurable.fun_mul hf.comp_snd)).2
    ⟨hae.mono fun x h => (Integrable.of_integral_ne_zero (h.1.trans_ne h.2)).ofReal.mul_const (f x),
      hi.norm.congr (hae.mono fun x h => ?_)⟩
  --> x : Space;  h : ∫ (t : ℝ) in Ioi 0, K t x = k x ∧ k x ≠ 0
  --> ⊢ (fun a => ‖↑(k a) * f a‖) x = (fun y => ∫ (x : ℝ) in Ioi 0, ‖↑(Function.uncurry K (x, y)) * f (x, y).2‖ ∂volume) x
  simp only [Function.uncurry, norm_mul, Complex.norm_of_nonneg (h₀ _ _), integral_mul_const, ← h.1,
    Complex.norm_of_nonneg (integral_nonneg (h₀ · x))]

/-- **The Coulomb integral in momentum space.** -/
theorem integral_coulombHat_mul_hat (hf : Integrable f) (hb : ∀ x, ‖f x‖ ≤ b) :
    Integrable (fun r => f r / ‖r‖) ∧ Integrable (fun q => coulombHat q * hat f q) ∧
    ∫ q, coulombHat q * hat f q = ((2 * π) ^ 3 : ℝ) * ∫ r, f r / ‖r‖ := by
  obtain ⟨u, hu, hu₀, hu₁⟩ := exists_integrable_one_div_norm_le
  --> u : Space → ℝ;  hu : Integrable u volume;  hu₀ : 0 ≤ u;  hu₁ : ∀ (x : Space), 1 / ‖x‖ ≤ u x + 1
  have i₁ : Integrable fun r => f r / ‖r‖ := ((hu.const_mul b).fun_add hf.norm).mono'
    (hf.aemeasurable.fun_div (by fun_prop)).aestronglyMeasurable <| .of_forall fun r => by
      --> r : Space  ⊢ ‖f r / ↑‖r‖‖ ≤ b * u r + ‖f r‖
      rw [norm_div, Complex.norm_real, norm_norm, div_eq_mul_one_div]
      --> ⊢ ‖f r‖ * (1 / ‖r‖) ≤ b * u r + ‖f r‖
      linarith [mul_le_mul_of_nonneg_left (hu₁ r) (norm_nonneg (f r)),
        mul_le_mul_of_nonneg_right (hb r) (hu₀ r)]
  have hc := continuous_hat hf
  -- The transform is bounded near `q = 0`, and far from it both factors are square integrable.
  --> hc : Continuous (hat f)
  have i₂ : Integrable fun q => coulombHat q * hat f q := by
    refine ((((Integrable.of_integral_ne_zero
      ((integral_coulombHat_near one_pos).trans_ne (by positivity))).mul_const (∫ x, ‖f x‖)).fun_add
      (.of_integral_ne_zero ((integral_coulombHat_far one_pos).trans_ne (by positivity)))).fun_add
      (memLp_hat hf (memLp_two_of_bounded hf hb)).norm.integrable_sq).mono'
      ((Measurable.fun_mul (by unfold coulombHat; fun_prop) hc.measurable).aestronglyMeasurable)
      (.of_forall fun q => ?_)
    --> q : Space
    --> ⊢ ‖↑(coulombHat q) * hat f q‖ ≤ (((if ‖q‖ ≤ 1 then coulombHat q else 0) * ∫ (x : Space), ‖f x‖) + if ‖q‖ ≤ 1 then 0 else coulombHat q ^ 2) + ‖hat f q‖ ^ 2
    rw [norm_mul, Complex.norm_of_nonneg (coulombHat_nonneg q)]
    --> ⊢ coulombHat q * ‖hat f q‖ ≤ …
    split_ifs <;> linarith [mul_le_mul_of_nonneg_left (norm_hat_le f q) (coulombHat_nonneg q),
      sq_nonneg (coulombHat q - ‖hat f q‖), sq_nonneg ‖hat f q‖, sq_nonneg (coulombHat q)]
  have hr (r : Space) : f r / ‖r‖ = (‖r‖⁻¹ : ℝ) * f r := by push_cast; /-> ⊢ f r / ↑‖r‖ = (↑‖r‖)⁻¹ * f r -/ ring
  refine ⟨i₁, i₂, ?_⟩
  --> ⊢ ∫ (q : Space), ↑(coulombHat q) * hat f q = ↑((2 * π) ^ 3) * ∫ (r : Space), f r / ↑‖r‖
  simp only [hr] at i₁ ⊢
  -- Both sides are mixtures of Gaussians, whose transforms we know.
  --> i₁ : Integrable (fun r => ↑‖r‖⁻¹ * f r) volume
  --> ⊢ ∫ (q : Space), ↑(coulombHat q) * hat f q = ↑((2 * π) ^ 3) * ∫ (r : Space), ↑‖r‖⁻¹ * f r
  rw [integral_mixture (K := fun t r => 2 / √π * gaussian (t ^ 2) r)
      (Continuous.measurable (by fun_prop))
      (fun _ _ => by unfold gaussian; positivity) (fun r hr => ⟨?_, by positivity⟩) hf.1 i₁,
    integral_mixture (K := fun t q => 2 * π / |t| ^ 3 * gaussian (4 * t ^ 2)⁻¹ q)
      (by unfold gaussian; fun_prop) (fun _ _ => by unfold gaussian; /-> x✝ : Space  ⊢ 0 ≤ 2 * π / |x✝¹| ^ 3 * rexp (-(4 * x✝¹ ^ 2)⁻¹ * ‖x✝‖ ^ 2) -/ positivity)
      (fun q hq => ⟨?_, by unfold coulombHat; positivity⟩) hc.aestronglyMeasurable i₂,
    ← integral_const_mul]
  --> ⊢ ∫ (t : ℝ) in Ioi 0, ∫ (x : Space), ↑(2 * π / |t| ^ 3 * gaussian (4 * t ^ 2)⁻¹ x) * hat f x = ∫ (a : ℝ) in Ioi 0, ↑((2 * π) ^ 3) * ∫ (x : Space), ↑(2 / √π * gaussian (a ^ 2) x) * f x
  · refine setIntegral_congr_fun measurableSet_Ioi fun t (ht : 0 < t) => ?_
    --> t : ℝ;  ht : 0 < t  ⊢ … = ↑((2 * π) ^ 3) * ∫ (x : Space), ↑(2 / √π * gaussian (t ^ 2) x) * f x
    simp only [Complex.ofReal_mul, mul_assoc, integral_const_mul]
    --> ⊢ ↑(2 * π / |t| ^ 3) * ∫ (a : Space), ↑(gaussian (4 * t ^ 2)⁻¹ a) * hat f a = ↑((2 * π) ^ 3) * (↑(2 / √π) * ∫ (a : Space), ↑(gaussian (t ^ 2) a) * f a)
    rw [integral_gaussian_mul_hat (by positivity) hf, show (4 * (4 * t ^ 2)⁻¹)⁻¹ = t ^ 2 by field,
      ← gaussianMass_mul_dual (pow_pos ht 2), gaussianMass.eq_1 (t ^ 2), sqrt_div pi_pos.le,
      sqrt_sq ht.le, abs_of_pos ht]
    --> ⊢ ↑(2 * π / t ^ 3) * (↑(gaussianMass (4 * t ^ 2)⁻¹) * ∫ (x : Space), ↑(gaussian (t ^ 2) x) * f x) = ↑((√π / t) ^ 3 * gaussianMass (4 * t ^ 2)⁻¹) * …
    simp only [← mul_assoc, ← Complex.ofReal_mul]
    --> ⊢ ↑(2 * π / t ^ 3 * gaussianMass (4 * t ^ 2)⁻¹) * … = ↑((√π / t) ^ 3 * gaussianMass (4 * t ^ 2)⁻¹ * (2 / √π)) * …
    refine congrArg (fun c : ℝ => c * ∫ x, gaussian (t ^ 2) x * f x) ?_
    --> ⊢ 2 * π / t ^ 3 * gaussianMass (4 * t ^ 2)⁻¹ = (√π / t) ^ 3 * gaussianMass (4 * t ^ 2)⁻¹ * (2 / √π)
    nth_rw 1 [← sq_sqrt pi_pos.le]
    --> ⊢ 2 * √π ^ 2 / t ^ 3 * gaussianMass (4 * t ^ 2)⁻¹ = (√π / t) ^ 3 * gaussianMass (4 * t ^ 2)⁻¹ * (2 / √π)
    field
  -- The two mixtures add up to `4π / q²` and to `1 / r`.
  --> q : Space;  hq : q ≠ 0
  --> ⊢ ∫ (t : ℝ) in Ioi 0, 2 * π / |t| ^ 3 * gaussian (4 * t ^ 2)⁻¹ q = coulombHat q
  · have h := integral_comp_rpow_Ioi (fun s => π * exp (-(‖q‖ ^ 2 / 4) * s)) (p := -2) (by simp)
    --> h : ∫ (x : ℝ) in Ioi 0, (|(-2)| * x ^ (-2 - 1)) • (π * rexp (-(‖q‖ ^ 2 / 4) * x ^ (-2))) = ∫ (y : ℝ) in Ioi 0, π * rexp (-(‖q‖ ^ 2 / 4) * y)
    rw [integral_const_mul, integral_exp_mul_Ioi (neg_neg_of_pos (by positivity)), mul_zero,
      exp_zero] at h
    --> h : … = π * (-1 / -(‖q‖ ^ 2 / 4))
    refine (setIntegral_congr_fun measurableSet_Ioi fun t (ht : 0 < t) => ?_).trans
      (h.trans (by unfold coulombHat; /-> ⊢ π * (-1 / -(‖q‖ ^ 2 / 4)) = 4 * π / ‖q‖ ^ 2 -/ field))
    --> t : ℝ;  ht : 0 < t
    --> ⊢ 2 * π / |t| ^ 3 * gaussian (4 * t ^ 2)⁻¹ q = (|(-2)| * t ^ (-2 - 1)) • (π * rexp (-(‖q‖ ^ 2 / 4) * t ^ (-2)))
    norm_num [gaussian, abs_of_pos ht]
    --> ⊢ 2 * π / t ^ 3 * rexp (-((t ^ 2)⁻¹ * (1 / 4) * ‖q‖ ^ 2)) = 2 * (t ^ 3)⁻¹ * (π * rexp (-(‖q‖ ^ 2 / 4 * (t ^ 2)⁻¹)))
    ring_nf
  --> r : Space;  hr : r ≠ 0  ⊢ ∫ (t : ℝ) in Ioi 0, 2 / √π * gaussian (t ^ 2) r = ‖r‖⁻¹
  · have h (t : ℝ) : gaussian (t ^ 2) r = exp (-‖r‖ ^ 2 * t ^ 2) := congrArg exp (by ring)
    simp only [h]
    --> ⊢ ∫ (t : ℝ) in Ioi 0, 2 / √π * rexp (-‖r‖ ^ 2 * t ^ 2) = ‖r‖⁻¹
    rw [integral_const_mul, integral_gaussian_Ioi, sqrt_div pi_pos.le, sqrt_sq (norm_nonneg r)]
    --> ⊢ 2 / √π * (√π / ‖r‖ / 2) = ‖r‖⁻¹
    field

/-! ### Schwartz functions -/

/-- `f` is a Schwartz function. -/
def IsSchwartz (f : Space → ℂ) : Prop := ∃ g : 𝓢(Space, ℂ), ⇑g = f

namespace IsSchwartz

variable (hf : IsSchwartz f)

theorem zero : IsSchwartz fun _ => 0 := ⟨0, rfl⟩

include hf

theorem congr (h : ∀ x, f x = g x) : IsSchwartz g := funext h ▸ hf

theorem memLp (p : ENNReal) : MemLp f p := hf.elim fun g h => h ▸ g.memLp p

theorem integrable : Integrable f := memLp_one_iff_integrable.1 (hf.memLp 1)

theorem temperate : f.HasTemperateGrowth := hf.elim fun g h => h ▸ g.hasTemperateGrowth

theorem continuous : Continuous f := hf.temperate.1.continuous

theorem bounded : ∃ C, ∀ x, ‖f x‖ ≤ C := hf.elim fun g h => h ▸ ⟨_, g.norm_le_seminorm ℝ⟩

theorem add (hg : IsSchwartz g) : IsSchwartz fun x => f x + g x := by
  obtain ⟨⟨f, rfl⟩, g, rfl⟩ := And.intro hf hg
  --> f : 𝓢(Space, ℂ);  hf : IsSchwartz ⇑f;  g : 𝓢(Space, ℂ);  hg : IsSchwartz ⇑g
  exact ⟨f + g, rfl⟩

theorem temperate_mul (hg : g.HasTemperateGrowth) : IsSchwartz fun x => g x * f x :=
  hf.elim fun f h => h ▸ ⟨_, SchwartzMap.smulLeftCLM_apply hg f⟩

theorem mul (hg : IsSchwartz g) : IsSchwartz fun x => f x * g x := hg.temperate_mul hf.temperate

theorem const_mul (c : ℂ) : IsSchwartz fun x => c * f x := hf.temperate_mul (.const c)

theorem sub (hg : IsSchwartz g) : IsSchwartz fun x => f x - g x :=
  (hf.add (hg.const_mul (-1))).congr fun _ => by ring

theorem conjugate : IsSchwartz fun x => conj (f x) :=
  hf.elim fun f h => h ▸ ⟨f.postcompCLM (Complex.conjCLE : ℂ →L[ℝ] ℂ), rfl⟩

theorem comp_add (p : Space) : IsSchwartz fun x => f (x + p) :=
  hf.elim fun f h => h ▸ ⟨f.compSubConstCLM ℝ (-p), funext fun x => by simp⟩

protected theorem hat : IsSchwartz (hat f) := hf.elim fun f h =>
  h ▸ ⟨(𝓕 f).compCLMOfContinuousLinearEquiv ℝ (.smulLeft (Units.mk0 (2 * π)⁻¹ (by positivity))),
    funext fun k => (hat_eq_fourier f k).symm⟩

omit hf in
/-- Fourier inversion. -/
theorem _root_.Jellium.Math.hat_hat_of_integrable (hc : Continuous f) (hf : Integrable f)
    (h : Integrable (hat f)) (x : Space) : hat (hat f) x = ((2 * π) ^ 3 : ℝ) * f (-x) := by
  rw [funext (hat_eq_fourier f), integrable_comp_smul_iff _ _ (by positivity)] at h
  --> h : Integrable (𝓕 f) volume
  rw [← hf.fourierInv_fourier_eq h hc.continuousAt, fourierInv_eq', ← Complex.real_smul]
  --> ⊢ hat (hat f) x = (2 * π) ^ 3 • ∫ (v : Space), Complex.exp (↑(2 * π * inner ℝ v (-x)) * Complex.I) • 𝓕 f v
  refine .trans ?_ ((Measure.integral_comp_inv_smul_of_nonneg _ _ two_pi_pos.le).trans
    (by rw [finrank_euclideanSpace_fin]))
  --> ⊢ hat (hat f) x = ∫ (x_1 : EuclideanSpace ℝ (Fin 3)), Complex.exp (↑(2 * π * inner ℝ ((2 * π)⁻¹ • x_1) (-x)) * Complex.I) • 𝓕 f ((2 * π)⁻¹ • x_1)
  simp only [← hat_eq_fourier, real_inner_smul_right, mul_neg, mul_inv_cancel_left₀ two_pi_pos.ne',
    inner_neg_right, real_inner_comm x, smul_eq_mul, hat.eq_1 (hat f), fourierWave]

theorem hat_hat (x : Space) : hat (hat f) x = ((2 * π) ^ 3 : ℝ) * f (-x) :=
  hat_hat_of_integrable hf.continuous hf.integrable hf.hat.integrable x

omit hf in
theorem sum {ι : Type*} {s : Finset ι} {f : ι → Space → ℂ} (h : ∀ i ∈ s, IsSchwartz (f i)) :
    IsSchwartz fun x => ∑ i ∈ s, f i x :=
  (s.sum_induction f IsSchwartz (fun _ _ => add) zero h).congr fun x => s.sum_apply x f

end IsSchwartz

/-- Gaussians are Schwartz functions. -/
theorem isSchwartz_gaussian (ha : 0 < a) : IsSchwartz (gaussian a ·) := …  -- left out, as it's proved elsewhere

theorem contDiff_of_isSchwartz {J : Space → ℝ} (hJ : IsSchwartz (J ·)) :
    ContDiff ℝ (⊤ : ℕ∞) J :=
  Complex.reCLM.contDiff.comp hJ.temperate.1

end Jellium.Math

end Jellium.Math.Analysis.Gaussians

section Jellium.Math.Analysis.NormLe

/-!
# Bounds on `L²` norms

Most errors in the upper bound are measured in `L²`. `NormLe μ f a` says at once that the plain
function `f` is square integrable, and that its norm is at most `a`. So an estimate can follow the
shape of its formula, as in `(hf.add hg).const_mul hc`, and leaves no integrability to prove.

The main rules are the triangle inequality (`NormLe.add`), the Cauchy-Schwarz inequality
(`NormLe.norm_integral_le`) and Plancherel's theorem (`NormLe.hat`).
-/

open MeasureTheory Real
open scoped Shortcuts ComplexConjugate

namespace Jellium.Math

variable {X Z : Type*} [MeasurableSpace X] [MeasurableSpace Z] {μ : Measure X} {ν : Measure Z}
  {f g : X → ℂ} {a b : ℝ}

/-- The `L²` norm of `f` is at most `a`. -/
structure NormLe (μ : Measure X) (f : X → ℂ) (a : ℝ) : Prop where
  memLp : MemLp f 2 μ
  le : √(∫ x, ‖f x‖ ^ 2 ∂μ) ≤ a

theorem norm_toLp_two (h : MemLp f 2 μ) : ‖h.toLp f‖ = √(∫ x, ‖f x‖ ^ 2 ∂μ) := by
  rw [Lp.norm_toLp, h.eLpNorm_eq_integral_rpow_norm two_ne_zero (by simp),
    ENNReal.toReal_ofReal (by positivity)]
  --> ⊢ (∫ (a : X), ‖f a‖ ^ ENNReal.toReal 2 ∂μ) ^ (ENNReal.toReal 2)⁻¹ = √(∫ (x : X), ‖f x‖ ^ 2 ∂μ)
  simp [sqrt_eq_rpow]

namespace NormLe

/-- An integrable majorant `F` of `|f|²` bounds the norm of `f`. -/
theorem of_sq_le {F : X → ℝ} (hf : AEStronglyMeasurable f μ) (hF : Integrable F μ)
    (h : ∀ᵐ x ∂μ, ‖f x‖ ^ 2 ≤ F x) (ha : ∫ x, F x ∂μ ≤ a) : NormLe μ f √a :=
  have hi : Integrable (‖f ·‖ ^ 2) μ := hF.mono' (hf.norm.pow 2) (by simpa using h)
  ⟨(memLp_two_iff_integrable_sq_norm hf).2 hi, sqrt_le_sqrt ((integral_mono_ae hi hF h).trans ha)⟩

theorem of_bound [IsProbabilityMeasure μ] (hf : AEStronglyMeasurable f μ) (h : ∀ᵐ x ∂μ, ‖f x‖ ≤ a) :
    NormLe μ f a :=
  sqrt_sq ((norm_nonneg _).trans h.exists.choose_spec) ▸ of_sq_le hf (integrable_const (a ^ 2))
    (h.mono fun _ h => pow_le_pow_left₀ (norm_nonneg _) h 2) (by simp)

theorem zero : NormLe μ (fun _ => 0) 0 := ⟨.zero, by simp⟩

variable (h : NormLe μ f a)
include h

theorem nonneg : 0 ≤ a := (sqrt_nonneg _).trans h.le

theorem integrable_sq : Integrable (‖f ·‖ ^ 2) μ := h.memLp.norm.integrable_sq

theorem integral_le : ∫ x, ‖f x‖ ^ 2 ∂μ ≤ a ^ 2 := (sqrt_le_iff.1 h.le).2

theorem mono (hab : a ≤ b) : NormLe μ f b := ⟨h.memLp, h.le.trans hab⟩

theorem congr (e : ∀ x, f x = g x) : NormLe μ g a := funext e ▸ h

/-- Pointwise domination gives domination in `L²`. -/
theorem of_le (hg : AEStronglyMeasurable g μ) (hb : 0 ≤ b) (e : ∀ x, ‖g x‖ ≤ b * ‖f x‖) :
    NormLe μ g (b * a) :=
  sqrt_sq (mul_nonneg hb h.nonneg) ▸ of_sq_le hg (h.integrable_sq.const_mul (b ^ 2))
    (.of_forall fun x => mul_pow b _ 2 ▸ pow_le_pow_left₀ (norm_nonneg _) (e x) 2)
    (by rw [integral_const_mul]; /-> ⊢ b ^ 2 * ∫ (a : X), ‖f a‖ ^ 2 ∂μ ≤ (b * a) ^ 2 -/ linear_combination b ^ 2 * h.integral_le)

theorem const_mul {c : ℂ} (hc : ‖c‖ ≤ b) : NormLe μ (fun x => c * f x) (b * a) :=
  h.of_le (h.memLp.aestronglyMeasurable.const_mul c) ((norm_nonneg c).trans hc)
    fun _ => norm_mul_le_of_le hc le_rfl

theorem conjugate : NormLe μ (fun x => conj (f x)) a :=
  ⟨h.memLp.star, by simpa only [Complex.norm_conj] using h.le⟩

theorem add (h' : NormLe μ g b) : NormLe μ (fun x => f x + g x) (a + b) :=
  ⟨h.memLp.add h'.memLp, (norm_toLp_two (h.memLp.add h'.memLp)).ge.trans <| by
    --> ⊢ ‖MemLp.toLp (f + g) ⋯‖ ≤ a + b
    rw [h.memLp.toLp_add h'.memLp]
    --> ⊢ ‖MemLp.toLp f ⋯ + MemLp.toLp g ⋯‖ ≤ a + b
    exact norm_add_le_of_le ((norm_toLp_two h.memLp).trans_le h.le)
      ((norm_toLp_two h'.memLp).trans_le h'.le)⟩

theorem sub (h' : NormLe μ g b) : NormLe μ (fun x => f x - g x) (a + b) :=
  h.add ⟨h'.memLp.neg, by simpa only [Pi.neg_apply, norm_neg] using h'.le⟩

theorem comp {T : Z → X} (hT : MeasurePreserving T ν μ) : NormLe ν (fun z => f (T z)) a :=
  ⟨h.memLp.comp_measurePreserving hT, by
    --> ⊢ √(∫ (x : Z), ‖f (T x)‖ ^ 2 ∂ν) ≤ a
    rw [← integral_map (f := (‖f ·‖ ^ 2)) hT.aemeasurable (hT.2 ▸ h.integrable_sq.1), hT.2]
    --> ⊢ √(∫ (y : X), ‖f y‖ ^ 2 ∂μ) ≤ a
    exact h.le⟩

theorem integrable_mul (h' : NormLe μ g b) : Integrable (fun x => f x * g x) μ :=
  h.memLp.integrable_mul h'.memLp

/-- The Cauchy-Schwarz inequality. -/
theorem integral_norm_mul_le (h' : NormLe μ g b) : ∫ x, ‖f x * g x‖ ∂μ ≤ a * b := by
  refine le_trans ?_ (mul_le_mul h.le h'.le (sqrt_nonneg _) h.nonneg)
  --> ⊢ ∫ (x : X), ‖f x * g x‖ ∂μ ≤ √(∫ (x : X), ‖f x‖ ^ 2 ∂μ) * √(∫ (x : X), ‖g x‖ ^ 2 ∂μ)
  simpa [sqrt_eq_rpow] using integral_mul_norm_le_Lp_mul_Lq (μ := μ) (f := f) (g := g) .two_two
    (by simpa using h.memLp) (by simpa using h'.memLp)

theorem norm_integral_le (h' : NormLe μ g b) : ‖∫ x, f x * g x ∂μ‖ ≤ a * b :=
  (norm_integral_le_integral_norm _).trans (h.integral_norm_mul_le h')

/-- For a probability measure, the `L²` norm bounds the `L¹` norm. -/
theorem norm_mean_le [IsProbabilityMeasure μ] (hg : ∀ᵐ x ∂μ, ‖g x‖ ≤ b) :
    ‖∫ x, f x * g x ∂μ‖ ≤ a * b := by
  refine (norm_integral_le_of_norm_le ((h.memLp.integrable one_le_two).norm.mul_const b)
    (hg.mono fun _ => norm_mul_le_of_le le_rfl)).trans ?_
  --> ⊢ ∫ (x : X), ‖f x‖ * b ∂μ ≤ a * b
  rw [integral_mul_const]
  --> ⊢ (∫ (a : X), ‖f a‖ ∂μ) * b ≤ a * b
  exact mul_le_mul_of_nonneg_right (by
      --> ⊢ ∫ (a : X), ‖f a‖ ∂μ ≤ a
      simpa using h.integral_norm_mul_le
        (of_bound (f := fun _ => 1) aestronglyMeasurable_const (.of_forall fun _ => le_rfl)))
    ((norm_nonneg _).trans hg.exists.choose_spec)

omit h

theorem sum {ι : Type*} {s : Finset ι} {F : ι → X → ℂ} {A : ι → ℝ}
    (h : ∀ i ∈ s, NormLe μ (F i) (A i)) : NormLe μ (fun x => ∑ i ∈ s, F i x) (∑ i ∈ s, A i) := by
  induction s using Finset.cons_induction with
  --> h : ∀ i ∈ ∅, NormLe μ (F i) (A i)  ⊢ NormLe μ (fun x => ∑ i ∈ ∅, F i x) (∑ i ∈ ∅, A i)
  | empty => exact zero
  | cons i s _ ih =>
    --> i : ι;  h✝ : i ∉ s
    --> ih : (∀ i ∈ s, NormLe μ (F i) (A i)) → NormLe μ (fun x => ∑ i ∈ s, F i x) (∑ i ∈ s, A i)
    --> h : ∀ i_1 ∈ Finset.cons i s h✝, NormLe μ (F i_1) (A i_1)
    --> ⊢ NormLe μ (fun x => ∑ i ∈ Finset.cons i s h✝, F i x) (∑ i ∈ Finset.cons i s h✝, A i)
    rw [Finset.forall_mem_cons] at h; /-> h : NormLe μ (F i) (A i) ∧ ∀ x ∈ s, NormLe μ (F x) (A x) -/ simpa only [Finset.sum_cons] using h.1.add (ih h.2)

/-- To bound the norm of `f` by `a`, it is enough to bound `⟨f, f⟩` by `a` times any bound on that
norm. -/
theorem of_dual (hf : MemLp f 2 μ) (ha : 0 ≤ a)
    (h : ∀ b, NormLe μ f b → ‖∫ x, conj (f x) * f x ∂μ‖ ≤ b * a) : NormLe μ f a := by
  have h := (Complex.re_le_norm _).trans (h _ ⟨hf, le_rfl⟩)
  --> h : (∫ (x : X), (starRingEnd ℂ) (f x) * f x ∂μ).re ≤ √(∫ (x : X), ‖f x‖ ^ 2 ∂μ) * a
  simp only [Complex.conj_mul', ← Complex.ofReal_pow, integral_complex_ofReal,
    Complex.ofReal_re] at h
  --> h : ∫ (x : X), ‖f x‖ ^ 2 ∂μ ≤ √(∫ (x : X), ‖f x‖ ^ 2 ∂μ) * a
  exact ⟨hf, div_sqrt.ge.trans (div_le_of_le_mul₀ (sqrt_nonneg _) ha (h.trans (mul_comm ..).le))⟩

/-- A function of two variables is bounded through the norms of its slices. -/
theorem prod [SFinite μ] [SFinite ν] {F : X × Z → ℂ} {E : X → ℝ}
    (hF : AEStronglyMeasurable F (μ.prod ν)) (hE : Integrable E μ)
    (h : ∀ x, Integrable (fun z => ‖F (x, z)‖ ^ 2) ν ∧ ∫ z, ‖F (x, z)‖ ^ 2 ∂ν ≤ E x) :
    NormLe (μ.prod ν) F √(∫ x, E x ∂μ) :=
  have hm : AEStronglyMeasurable (‖F ·‖ ^ 2) (μ.prod ν) := hF.norm.pow 2
  have hi := (integrable_prod_iff hm).2 ⟨.of_forall fun x => (h x).1,
    hE.mono' hm.norm.integral_prod_right' (.of_forall fun x =>
      (norm_of_nonneg (integral_nonneg fun _ => norm_nonneg _)).trans_le (by simpa using (h x).2))⟩
  of_sq_le hF hi (.of_forall fun _ => le_rfl)
    ((integral_prod _ hi).trans_le (integral_mono hi.integral_prod_left hE fun x => (h x).2))

/-- Cutting off the function is the same as restricting the measure. -/
theorem indicator_iff {s : Set X} (hs : MeasurableSet s) :
    NormLe μ (s.indicator f) a ↔ NormLe (μ.restrict s) f a := by
  have e : ∫ x, ‖s.indicator f x‖ ^ 2 ∂μ = ∫ x in s, ‖f x‖ ^ 2 ∂μ := by
    rw [← integral_indicator hs]
    --> ⊢ ∫ (x : X), ‖s.indicator f x‖ ^ 2 ∂μ = ∫ (x : X), s.indicator (fun x => ‖f x‖ ^ 2) x ∂μ
    exact integral_congr_ae (.of_forall fun x => by by_cases h : x ∈ s <;> simp [h])
  exact ⟨fun h => ⟨(memLp_indicator_iff_restrict hs.nullMeasurableSet).1 h.memLp, e ▸ h.le⟩,
    fun h => ⟨(memLp_indicator_iff_restrict hs.nullMeasurableSet).2 h.memLp, e ▸ h.le⟩⟩

theorem indicator (h : NormLe μ f a) {s : Set X} (hs : MeasurableSet s) :
    NormLe μ (s.indicator f) a :=
  one_mul a ▸ h.of_le (h.memLp.aestronglyMeasurable.indicator hs) zero_le_one fun x =>
    (norm_indicator_le_norm_self f x).trans (one_mul _).ge

/-- Plancherel's theorem. -/
protected theorem hat {f : Space → ℂ} (h : NormLe volume f a) (hi : Integrable f) :
    NormLe volume (hat f) (√((2 * π) ^ 3) * a) := by
  have e := integral_conj_hat_mul hi h.memLp hi h.memLp
  --> e : ∫ (k : Space), (starRingEnd ℂ) (hat f k) * hat f k = (2 * π) ^ 3 • ∫ (x : Space), (starRingEnd ℂ) (f x) * f x
  simp only [Complex.conj_mul', Complex.real_smul] at e
  --> e : ∫ (k : Space), ↑‖hat f k‖ ^ 2 = ↑((2 * π) ^ 3) * ∫ (x : Space), ↑‖f x‖ ^ 2
  simp only [← Complex.ofReal_pow, integral_complex_ofReal, ← Complex.ofReal_mul,
    Complex.ofReal_inj] at e
  --> e : ∫ (x : Space), ‖hat f x‖ ^ 2 = (2 * π) ^ 3 * ∫ (x : Space), ‖f x‖ ^ 2
  exact ⟨memLp_hat hi h.memLp, by
    --> ⊢ √(∫ (x : Space), ‖hat f x‖ ^ 2) ≤ √((2 * π) ^ 3) * a
    rw [e, sqrt_mul (by positivity)]; /-> ⊢ √((2 * π) ^ 3) * √(∫ (x : Space), ‖f x‖ ^ 2) ≤ √((2 * π) ^ 3) * a -/ exact mul_le_mul_of_nonneg_left h.le (sqrt_nonneg _)⟩

end NormLe

theorem normLe_gaussian (ha : 0 < a) : NormLe volume (gaussian a ·) √(gaussianMass (a + a)) :=
  .of_sq_le (isSchwartz_gaussian ha).integrable.1 (integrable_gaussian (add_pos ha ha))
    (.of_forall fun x => by rw [norm_gaussian, gaussian_add, sq])
    (integral_gaussian_eq_mass (add_pos ha ha)).le

section

variable {μ : Measure Space} {f : Space → ℂ} {a b : ℝ}

theorem NormLe.restrict (h : NormLe μ f a) (s : Set Space) : NormLe (μ.restrict s) f a :=
  ⟨h.memLp.restrict s, (Real.sqrt_le_sqrt
    (setIntegral_le_integral h.integrable_sq (.of_forall fun _ => sq_nonneg _))).trans h.le⟩

theorem NormLe.comp_sub (h : NormLe volume f a) (y : Space) :
    NormLe volume (fun x => f (x - y)) a :=
  ⟨h.memLp.comp_measurePreserving (measurePreserving_sub_right _ y),
    (integral_sub_right_eq_self (μ := volume) (‖f ·‖ ^ 2) y).symm ▸ h.le⟩

/-- Norms on complementary sets add in quadrature. -/
theorem NormLe.add_compl {s : Set Space} (hs : MeasurableSet s) (h : NormLe (μ.restrict s) f a)
    (h' : NormLe (μ.restrict sᶜ) f b) : NormLe μ f √(a ^ 2 + b ^ 2) := by
  rw [← μ.restrict_add_restrict_compl hs]
  --> ⊢ NormLe (μ.restrict s + μ.restrict sᶜ) f √(a ^ 2 + b ^ 2)
  exact .of_sq_le (h.memLp.aestronglyMeasurable.add_measure h'.memLp.aestronglyMeasurable)
    (h.integrable_sq.add_measure h'.integrable_sq) (.of_forall fun _ => le_rfl)
    ((integral_add_measure h.integrable_sq h'.integrable_sq).trans_le
      (add_le_add h.integral_le h'.integral_le))

end

end Jellium.Math

end Jellium.Math.Analysis.NormLe

section Jellium.Math.Approximation.Strip

/-!
# Functions that extend to a strip

The upper bound replaces many integrals by finite sums. We bound their errors without derivatives,
by the size of the integrand at complex arguments. `Strip Y b f` says that `f`, a function of a
real variable, has a holomorphic extension to `|Im z| < Y` that is bounded by `b`. We never need a
formula for that extension, since the property passes to sums, products and integrals over a
parameter.

The last rule also replaces the usual shift of a contour. Pairing the translates of `f` with a wave
gives a wave that is bounded in the strip, so its amplitude must be exponentially small.

## Main statements

* `Strip.integral`: integration over a parameter.
* `Strip.norm_fourier_le`: the Fourier transform decays like `exp (-Y |q|)` in the wave number `q`.
* `Strip.midpoint`: for an even function on the half line, the midpoint rule with the step `c` errs
  by at most `(∫ β) / (exp (2 π Y / c) - 1)`.
* `Strip.midpoint_exp`: the same with finitely many nodes.
-/

open MeasureTheory Filter Topology Real Metric
open Complex (I)
open scoped Shortcuts ComplexConjugate FourierTransform

namespace Jellium.Math

/-- `f` extends to a holomorphic function of modulus at most `b z` for `|Im z| < Y`. -/
structure Strip (Y : ℝ) (b : ℂ → ℝ) (f : ℝ → ℂ) : Prop where
  pos : 0 < Y
  extension : ∃ g : ℂ → ℂ,
    (∀ x : ℝ, g x = f x) ∧ ∀ z : ℂ, |z.im| < Y → DifferentiableAt ℂ g z ∧ ‖g z‖ ≤ b z

variable {X : Type*} [MeasurableSpace X] {μ : Measure X} {Y M C : ℝ} {b b' : ℂ → ℝ} {f f' : ℝ → ℂ}

/-! ### Integrals of holomorphic functions -/

theorem abs_im_lt_of_mem_ball {z : ℂ} {x : ℝ} (h : z ∈ ball (x : ℂ) Y) : |z.im| < Y := by
  simpa using (z - x).abs_im_le_norm.trans_lt (mem_ball_iff_norm.1 h)

theorem mem_ball_re {z : ℂ} (h : |z.im| < Y) : z ∈ ball (z.re : ℂ) Y := by
  rwa [mem_ball, Complex.dist_of_re_eq (by rfl), Complex.ofReal_im, dist_zero_right]

/-- Real points accumulate at every real point, as the identity theorem requires. -/
theorem tendsto_add_one_div (t : ℝ) :
    Tendsto (fun n : ℕ => ((t + 1 / (n + 1) : ℝ) : ℂ)) atTop (𝓝[≠] t) :=
  tendsto_nhdsWithin_iff.2
    ⟨.ofReal (by simpa using tendsto_one_div_add_atTop_nhds_zero_nat.const_add t),
      .of_forall fun _ => Complex.ofReal_injective.ne (lt_add_of_pos_right _ (by positivity)).ne'⟩

/-- The continuation of a measurable family is measurable, by Taylor's formula. -/
theorem measurable_continuation {g : X → ℂ → ℂ}
    (hd : ∀ x z, |z.im| < Y → DifferentiableAt ℂ (g x) z) (hm : ∀ t : ℝ, Measurable (g · t)) {z : ℂ}
    (hz : |z.im| < Y) : Measurable (g · z) := by
  have hb (x) (t : ℝ) : DifferentiableOn ℂ (g x) (ball t Y) :=
    fun z h => (hd x z (abs_im_lt_of_mem_ball h)).differentiableWithinAt
  -- Each derivative at a real point is a limit of difference quotients along the real axis.
  have h (n) (t : ℝ) : Measurable fun x => deriv^[n] (g x) t := by
    induction n generalizing t with
    --> ⊢ Measurable fun x => deriv^[0] (g x) ↑t
    | zero => exact hm t
    | succ n ih =>
      --> ih : ∀ (t : ℝ), Measurable fun x => deriv^[n] (g x) ↑t  ⊢ Measurable fun x => deriv^[n + 1] (g x) ↑t
      simp only [Function.iterate_succ_apply']
      --> ⊢ Measurable fun x => deriv (deriv^[n] (g x)) ↑t
      exact measurable_of_tendsto_metrizable (fun _ => ((ih _).fun_sub (ih t)).const_mul _) <|
        tendsto_pi_nhds.2 fun x =>
          (((hb x t).analyticAt (ball_mem_nhds _ ((abs_nonneg _).trans_lt hz))).iterated_deriv
            n).differentiableAt.hasDerivAt.tendsto_slope.comp (tendsto_add_one_div t)
  refine measurable_of_tendsto_metrizable (fun n => ?_) (tendsto_pi_nhds.2 fun x =>
    (Complex.hasSum_taylorSeries_on_ball (hb x _) (mem_ball_re hz)).tendsto_sum_nat)
  --> n : ℕ
  --> ⊢ Measurable fun x => ∑ i ∈ Finset.range n, (↑i.factorial)⁻¹ • (z - ↑z.re) ^ i • iteratedDeriv i (g x) ↑z.re
  simp only [iteratedDeriv_eq_iterate]
  --> ⊢ Measurable fun x => ∑ x_1 ∈ Finset.range n, (↑x_1.factorial)⁻¹ • (z - ↑z.re) ^ x_1 • deriv^[x_1] (g x) ↑z.re
  exact Finset.measurable_fun_sum _ fun n _ => ((h n _).const_mul _).const_mul _

/-- An integral of holomorphic functions is holomorphic, by Cauchy's formula. -/
theorem differentiableAt_integral_of_circle [SFinite μ] {g : X → ℂ → ℂ} {c : ℂ}
    {R : ℝ} (hR : 0 < R) (hd : ∀ x, DifferentiableOn ℂ (g x) (closedBall c R))
    (h : ∀ z ∈ closedBall c R, Measurable (g · z) ∧ Integrable (g · z) μ ∧ ∫ x, ‖g x z‖ ∂μ ≤ C) :
    DifferentiableAt ℂ (fun z => ∫ x, g x z ∂μ) c := by
  have hc := circleMap_mem_closedBall c hR.le
  --> hc : ∀ (θ : ℝ), circleMap c R θ ∈ closedBall c R
  have hm := (measurable_uncurry_of_continuous_of_measurable (u := fun θ x => g x (circleMap c R θ))
    (fun x => (hd x).continuousOn.comp_continuous (continuous_circleMap c R) hc)
    fun θ => (h _ (hc θ)).1).aestronglyMeasurable (μ := (volume.restrict (.Icc 0 (2 * π))).prod μ)
  --> hm : AEStronglyMeasurable (Function.uncurry fun θ x => g x (circleMap c R θ)) ((volume.restrict (Set.Icc 0 (2 * π))).prod μ)
  have hi := (integrable_prod_iff hm).2 ⟨.of_forall fun θ => (h _ (hc θ)).2.1,
    .of_bound hm.norm.integral_prod_right' C (.of_forall fun θ =>
      (norm_of_nonneg (integral_nonneg fun _ => norm_nonneg _)).trans_le (h _ (hc θ)).2.2)⟩
  -- The Cauchy integral of the values on the circle is holomorphic.
  --> hi : Integrable (Function.uncurry fun θ x => g x (circleMap c R θ)) ((volume.restrict (Set.Icc 0 (2 * π))).prod μ)
  refine (hasFPowerSeriesOn_cauchy_integral (f := fun z => ∫ x, g x z ∂μ) (c := c) (R := ⟨R, hR.le⟩)
    ((intervalIntegrable_iff_integrableOn_Icc_of_le two_pi_pos.le).2 hi.integral_prod_left)
    hR).analyticAt.differentiableAt.congr_of_eventuallyEq ?_
  -- By Fubini's theorem, it equals our function inside the circle.
  --> ⊢ (fun z => ∫ (x : X), g x z ∂μ) =ᶠ[𝓝 c] fun w => (2 * ↑π * I)⁻¹ • ∮ (z : ℂ) in C(c, ↑⟨R, ⋯⟩), (z - w)⁻¹ • ∫ (x : X), g x z ∂μ
  filter_upwards [ball_mem_nhds c hR] with w hw
  --> w : ℂ;  hw : w ∈ ball c R
  --> ⊢ ∫ (x : X), g x w ∂μ = (2 * ↑π * I)⁻¹ • ∮ (z : ℂ) in C(c, ↑⟨R, ⋯⟩), (z - w)⁻¹ • ∫ (x : X), g x z ∂μ
  rw [eq_inv_smul_iff₀ Complex.two_pi_I_ne_zero, ← integral_smul]
  --> ⊢ ∫ (a : X), (2 * ↑π * I) • g a w ∂μ = ∮ (z : ℂ) in C(c, ↑⟨R, ⋯⟩), (z - w)⁻¹ • ∫ (x : X), g x z ∂μ
  simp only [← (hd _).circleIntegral_sub_inv_smul hw]
  --> ⊢ ∫ (a : X), ∮ (z : ℂ) in C(c, R), (z - w)⁻¹ • g a z ∂μ = …
  simp only [circleIntegral_def_Icc, smul_eq_mul, ← mul_assoc, ← integral_const_mul,
    deriv_circleMap]
  --> ⊢ ∫ (a : X), ∫ (θ : ℝ) in Set.Icc 0 (2 * π), circleMap 0 R θ * I * (circleMap c R θ - w)⁻¹ * g a (circleMap c R θ) ∂μ = ∫ (θ : ℝ) in Set.Icc 0 (2 * π), ∫ (a : X), circleMap 0 (↑⟨R, ⋯⟩) θ * I * (circleMap c (↑⟨R, ⋯⟩) θ - w)⁻¹ * g a (circleMap c (↑⟨R, ⋯⟩) θ) ∂μ
  have hk := ((continuous_circleMap 0 R).mul_const I).fun_mul (continuous_circleMap_inv hw)
  --> hk : Continuous fun i => circleMap 0 R i * I * (circleMap c R i - w)⁻¹
  obtain ⟨K, hK⟩ :=
    (isCompact_Icc (a := 0) (b := 2 * π)).exists_bound_of_continuousOn hk.continuousOn
  --> K : ℝ;  hK : ∀ x ∈ Set.Icc 0 (2 * π), ‖circleMap 0 R x * I * (circleMap c R x - w)⁻¹‖ ≤ K
  exact (integral_integral_swap (hi.bdd_mul hk.aestronglyMeasurable.comp_fst
    (Measure.quasiMeasurePreserving_fst.ae (ae_restrict_of_forall_mem measurableSet_Icc hK)))).symm

/-- An integral of holomorphic functions is holomorphic, given a continuous bound. -/
theorem differentiableAt_integral_of_strip [SFinite μ] {g : X → ℂ → ℂ}
    (hd : ∀ x z, |z.im| < Y → DifferentiableAt ℂ (g x) z) (hm : ∀ t : ℝ, Measurable (g · t))
    (hb : Continuous b)
    (hE : ∀ z : ℂ, |z.im| < Y → ∃ E, Integrable E μ ∧ (∀ᵐ x ∂μ, ‖g x z‖ ≤ E x) ∧ ∫ x, E x ∂μ ≤ b z)
    (z : ℂ) (hz : |z.im| < Y) :
    DifferentiableAt ℂ (fun z => ∫ x, g x z ∂μ) z ∧ ‖∫ x, g x z ∂μ‖ ≤ b z := by
  have key (z) (hz : |z.im| < Y) :
      Measurable (g · z) ∧ Integrable (g · z) μ ∧ ∫ x, ‖g x z‖ ∂μ ≤ b z :=
    have m := measurable_continuation hd hm hz
    have ⟨E, i, l, e⟩ := hE z hz
    have j := i.mono' m.aestronglyMeasurable l
    ⟨m, j, (integral_mono_ae j.norm i l).trans e⟩
  obtain ⟨R, hR, hw⟩ := nhds_basis_closedBall.eventually_iff.1
    (((Complex.continuous_im.abs.tendsto z).eventually_lt_const hz).and
      ((hb.tendsto z).eventually_le_const (lt_add_one _)))
  --> R : ℝ;  hR : 0 < R;  hw : ∀ ⦃x : ℂ⦄, x ∈ closedBall z R → |x.im| < Y ∧ b x ≤ b z + 1
  exact ⟨differentiableAt_integral_of_circle hR
      (fun x w h => (hd x w (hw h).1).differentiableWithinAt)
      fun w h => (key w (hw h).1).imp_right (.imp_right (·.trans (hw h).2)),
    (norm_integral_le_integral_norm _).trans (key z hz).2.2⟩

namespace Strip

/-! ### The rules for strips -/

theorem of_entire {g : ℂ → ℂ} (hY : 0 < Y) (hg : Differentiable ℂ g) (he : ∀ x : ℝ, g x = f x)
    (hb : ∀ z : ℂ, |z.im| < Y → ‖g z‖ ≤ b z) : Strip Y b f :=
  ⟨hY, g, he, fun z hz => ⟨hg z, hb z hz⟩⟩

theorem const {c : ℂ} (hY : 0 < Y) (h : ‖c‖ ≤ M) : Strip Y (fun _ => M) fun _ => c :=
  of_entire hY (differentiable_const c) (fun _ => rfl) fun _ _ => h

/-- **Integration over a parameter.** The bounds `β x` needn't be measurable in `x`, if they have an
integrable majorant `E`. -/
theorem integral [SFinite μ] {F : X → ℝ → ℂ} {β : X → ℂ → ℝ} (hY : 0 < Y)
    (h : ∀ x, Strip Y (β x) (F x)) (hm : ∀ t, Measurable (F · t))
    (hβ : ∀ z : ℂ, |z.im| < Y → ∃ E, Integrable E μ ∧ (∀ᵐ x ∂μ, β x z ≤ E x) ∧ ∫ x, E x ∂μ ≤ b z)
    (hb : Continuous b := by fun_prop) : Strip Y b fun t => ∫ x, F x t ∂μ := by
  choose g he hg using fun x => (h x).extension
  --> g : X → ℂ → ℂ;  he : ∀ (x : X) (x_1 : ℝ), g x ↑x_1 = F x x_1
  --> hg : ∀ (x : X) (z : ℂ), |z.im| < Y → DifferentiableAt ℂ (g x) z ∧ ‖g x z‖ ≤ β x z
  exact ⟨hY, fun z => ∫ x, g x z ∂μ, by simp only [he, implies_true],
    differentiableAt_integral_of_strip (fun x z hz => (hg x z hz).1) (by simpa only [he]) hb
      fun z hz => (hβ z hz).imp fun _ h => ⟨h.1, h.2.1.mono fun x => (hg x z hz).2.trans, h.2.2⟩⟩

/-- An average obeys the same bound in the strip. -/
theorem average [IsProbabilityMeasure μ] {F : X → ℝ → ℂ} (h : ∀ x, Strip Y b (F x))
    (hm : ∀ t, Measurable (F · t)) (hb : Continuous b := by fun_prop) :
    Strip Y b fun t => ∫ x, F x t ∂μ :=
  integral (h (nonempty_of_isProbabilityMeasure μ).some).pos h hm
    (fun z _ => ⟨_, integrable_const (b z), .of_forall fun _ => le_rfl, by simp⟩) hb

variable (h : Strip Y b f)
include h

theorem congr (hf : ∀ x, f x = f' x) : Strip Y b f' := funext hf ▸ h

theorem mono (hb : ∀ z : ℂ, |z.im| < Y → b z ≤ b' z) : Strip Y b' f :=
  ⟨h.pos, h.extension.imp fun _ hg => ⟨hg.1, fun z hz => (hg.2 z hz).imp_right (·.trans (hb z hz))⟩⟩

theorem add (h' : Strip Y b' f') : Strip Y (fun z => b z + b' z) fun x => f x + f' x :=
  have ⟨⟨g, e, d⟩, g', e', d'⟩ := And.intro h.extension h'.extension
  ⟨h.pos, g + g', fun x => congr($(e x) + $(e' x)),
    fun z hz => ⟨(d z hz).1.add (d' z hz).1, norm_add_le_of_le (d z hz).2 (d' z hz).2⟩⟩

theorem mul (h' : Strip Y b' f') : Strip Y (fun z => b z * b' z) fun x => f x * f' x :=
  have ⟨⟨g, e, d⟩, g', e', d'⟩ := And.intro h.extension h'.extension
  ⟨h.pos, g * g', fun x => congr($(e x) * $(e' x)),
    fun z hz => ⟨(d z hz).1.mul (d' z hz).1, norm_mul_le_of_le (d z hz).2 (d' z hz).2⟩⟩

theorem const_mul {c : ℂ} (hc : ‖c‖ ≤ M) : Strip Y (fun z => M * b z) fun x => c * f x :=
  (const h.pos hc).mul h

/-- Schwarz reflection. -/
theorem conjugate : Strip Y (fun z => b (conj z)) fun x => conj (f x) :=
  have ⟨g, e, d⟩ := h.extension
  ⟨h.pos, conj ∘ g ∘ conj, by simp [e], fun z hz =>
    (d (conj z) (by simpa)).imp differentiableAt_conj_conj_iff.2 (Complex.norm_conj _).trans_le⟩

/-- Rescaling the variable rescales the strip. -/
theorem comp_affine {c Y' : ℝ} (a : ℝ) (hc : |c| * Y' = Y) :
    Strip Y' (fun z => b (a + c * z)) fun x => f (a + c * x) :=
  have ⟨g, e, d⟩ := h.extension
  have hY := pos_of_mul_pos_right (hc ▸ h.pos) (abs_nonneg c)
  ⟨hY, fun z => g (a + c * z), by simp [← e], fun z hz => (d (a + c * z) (by
    --> ⊢ |(↑a + ↑c * z).im| < Y
    simpa [← hc] using mul_lt_mul_of_pos_left hz (pos_of_mul_pos_left (hc ▸ h.pos) hY.le))).imp_left
    (·.comp z (by fun_prop))⟩

theorem comp_add (a : ℝ) : Strip Y (fun z => b (a + z)) fun x => f (a + x) := by
  simpa using h.comp_affine (c := 1) a (by simp)

theorem continuous : Continuous f :=
  have ⟨_, e, d⟩ := h.extension
  .congr (continuous_iff_continuousAt.2 fun x : ℝ =>
    (d x (by simpa using h.pos)).1.continuousAt.comp Complex.continuous_ofReal.continuousAt) e

theorem norm_le (x : ℝ) : ‖f x‖ ≤ b x :=
  have ⟨_, e, d⟩ := h.extension
  e x ▸ (d x (by simpa using h.pos)).2

omit h

/-- The extension is unique. So if an entire function has the bound `M` in the sense of `Strip`, it
obeys that bound itself, here on the closed disc of radius `Y`. -/
theorem norm_entire_le {G : ℂ → ℂ} (h : Strip Y (fun _ => M) (G ·)) (hG : Differentiable ℂ G)
    {z : ℂ} (hz : ‖z‖ ≤ Y) : ‖G z‖ ≤ M := by
  obtain ⟨hY, g, e, d⟩ := h
  --> hY : 0 < Y;  g : ℂ → ℂ;  e : ∀ (x : ℝ), g ↑x = G ↑x
  --> d : ∀ (z : ℂ), |z.im| < Y → DifferentiableAt ℂ g z ∧ ‖g z‖ ≤ M
  replace d (z hz) := d z (abs_im_lt_of_mem_ball (x := 0) hz)
  --> d : ∀ z ∈ ball (↑0) Y, DifferentiableAt ℂ g z ∧ ‖g z‖ ≤ M
  have hg := (DifferentiableOn.analyticOnNhd (fun z hz => (d z hz).1.differentiableWithinAt)
    isOpen_ball).eqOn_of_preconnected_of_frequently_eq
    (fun z _ => hG.analyticAt z) (convex_ball _ _).isPreconnected (mem_ball_self hY)
    ((tendsto_add_one_div 0).frequently (.of_forall fun _ => e _))
  --> hg : Set.EqOn g G (ball (↑0) Y)
  rw [← mem_closedBall_zero_iff, ← closure_ball _ hY.ne'] at hz
  --> hz : z ∈ closure (ball 0 Y)
  exact le_on_closure (fun z hz => hg hz ▸ (d z hz).2)
    hG.continuous.norm.continuousOn continuousOn_const hz

theorem sum {ι : Type*} (s : Finset ι) {F : ι → ℝ → ℂ}
    {β : ι → ℂ → ℝ} (hY : 0 < Y) (h : ∀ i ∈ s, Strip Y (β i) (F i)) :
    Strip Y (fun z => ∑ i ∈ s, β i z) fun x => ∑ i ∈ s, F i x := by
  induction s using Finset.cons_induction with
  --> h : ∀ i ∈ ∅, Strip Y (β i) (F i)  ⊢ Strip Y (fun z => ∑ i ∈ ∅, β i z) fun x => ∑ i ∈ ∅, F i x
  | empty => exact const hY norm_zero.le
  | cons i s _ ih =>
    --> i : ι;  h✝ : i ∉ s
    --> ih : (∀ i ∈ s, Strip Y (β i) (F i)) → Strip Y (fun z => ∑ i ∈ s, β i z) fun x => ∑ i ∈ s, F i x
    --> h : ∀ i_1 ∈ Finset.cons i s h✝, Strip Y (β i_1) (F i_1)
    --> ⊢ Strip Y (fun z => ∑ i ∈ Finset.cons i s h✝, β i z) fun x => ∑ i ∈ Finset.cons i s h✝, F i x
    rw [Finset.forall_mem_cons] at h; /-> h : Strip Y (β i) (F i) ∧ ∀ x ∈ s, Strip Y (β x) (F x) -/ simpa only [Finset.sum_cons] using h.1.add (ih h.2)

/-- A wave that stays bounded in a strip has an exponentially small amplitude. -/
theorem amplitude_le {q : ℝ} {c : ℂ} (h : Strip Y (fun _ => M) fun t => .exp (q * t * I) * c) :
    ‖c‖ ≤ M * exp (-(Y * |q|)) := by
  have hY := h.pos
  --> hY : 0 < Y
  have key (y : ℝ) (hy : |y| ≤ Y) : exp (-(q * y)) * ‖c‖ ≤ M := by
    simpa [Complex.norm_exp] using
      h.norm_entire_le (G := fun z => .exp (q * z * I) * c) (z := y * I) (by fun_prop) (by simpa)
  rw [exp_neg, le_mul_inv_iff₀' (exp_pos _), mul_comm Y]
  --> ⊢ rexp (|q| * Y) * ‖c‖ ≤ M
  rcases abs_choice q with h | h
  --> h : |q| = q
  · simpa [h] using @key (-Y) (by simp [abs_of_pos hY])
  --> h : |q| = -q
  · simpa [h] using @key Y (by simp [abs_of_pos hY])

/-- The wider the strip, the faster the Fourier transform decays. -/
theorem norm_fourier_le {β : ℝ → ℝ} (h : Strip Y (β ·.re) f) (hβ : Integrable β) (w : ℝ) :
    ‖𝓕 f w‖ ≤ (∫ x, β x) * exp (-(Y * |2 * π * w|)) := by
  have hc := h.continuous
  --> hc : Continuous f
  refine amplitude_le ((integral (μ := volume) h.pos
    (fun x => (h.comp_add x).const_mul (Complex.norm_exp_ofReal_mul_I (-2 * π * x * w)).le)
    (fun _ => by fun_prop)
    (fun z _ => ⟨_, hβ.comp_add_right z.re, by simp, (integral_add_right_eq_self β _).le⟩)
    continuous_const).congr fun t => ?_)
  --> t : ℝ
  --> ⊢ ∫ (x : ℝ), Complex.exp (↑(-2 * π * x * w) * I) * f (x + t) = Complex.exp (↑(2 * π * w) * ↑t * I) * 𝓕 f w
  rw [fourier_real_eq_integral_exp_smul, ← integral_const_mul, ← integral_sub_right_eq_self _ t]
  --> ⊢ ∫ (x : ℝ), Complex.exp (↑(-2 * π * (x - t) * w) * I) * f (x - t + t) ∂volume = ∫ (a : ℝ), Complex.exp (↑(2 * π * w) * ↑t * I) * Complex.exp (↑(-2 * π * a * w) * I) • f a
  refine integral_congr_ae (.of_forall fun x => ?_)
  --> x : ℝ  ⊢ (fun x => …) x = (fun a => …) x
  simp only [smul_eq_mul, ← mul_assoc, ← Complex.exp_add, sub_add_cancel]
  --> ⊢ … * f x = Complex.exp (↑(2 * π * w) * ↑t * I + ↑(-2 * π * x * w) * I) * f x
  push_cast; /-> ⊢ Complex.exp (-2 * ↑π * (↑x - ↑t) * ↑w * I) * f x = Complex.exp (2 * ↑π * ↑w * ↑t * I + -2 * ↑π * ↑x * ↑w * I) * f x -/ ring_nf

/-- Schwarz's lemma: a function that vanishes at 0 can be divided by `x`, which divides its bound by
`max Y ‖z‖`. Inside the disc we must use the uniform bound `M`. -/
theorem exists_div (h : Strip Y b f) (hb : ∀ z, b z ≤ M) (h₀ : f 0 = 0) :
    ∃ f' : ℝ → ℂ,
      Strip Y (fun z => (if ‖z‖ < Y then M else b z) / max Y ‖z‖) f' ∧ ∀ x, f x = x * f' x := by
  obtain ⟨hY, g, e, d⟩ := h
  --> hY : 0 < Y;  g : ℂ → ℂ;  e : ∀ (x : ℝ), g ↑x = f x
  --> d : ∀ (z : ℂ), |z.im| < Y → DifferentiableAt ℂ g z ∧ ‖g z‖ ≤ b z
  replace h₀ : g 0 = 0 := (e 0).trans h₀
  have d' (z) (hz : z ∈ ball 0 Y) := d z (abs_im_lt_of_mem_ball (x := 0) hz)
  --> d' : ∀ z ∈ ball 0 Y, DifferentiableAt ℂ g z ∧ ‖g z‖ ≤ b z
  have hd : DifferentiableOn ℂ g (ball 0 Y) := fun z hz => (d' z hz).1.differentiableWithinAt
  refine ⟨(dslope g 0 ·), ⟨hY, _, fun _ => rfl, fun z hz => ?_⟩,
    fun x => by simpa [h₀, e] using (sub_smul_dslope g 0 x).symm⟩
  --> z : ℂ;  hz : |z.im| < Y
  --> ⊢ DifferentiableAt ℂ (dslope g 0) z ∧ ‖dslope g 0 z‖ ≤ (if ‖z‖ < Y then M else b z) / max Y ‖z‖
  split_ifs with h
  --> h : ‖z‖ < Y  ⊢ DifferentiableAt ℂ (dslope g 0) z ∧ ‖dslope g 0 z‖ ≤ M / max Y ‖z‖
  · rw [max_eq_left h.le]
    --> ⊢ DifferentiableAt ℂ (dslope g 0) z ∧ ‖dslope g 0 z‖ ≤ M / Y
    rw [← mem_ball_zero_iff] at h
    --> h : z ∈ ball 0 Y
    exact ⟨((Complex.differentiableOn_dslope (ball_mem_nhds 0 hY)).2 hd).differentiableAt
        (isOpen_ball.mem_nhds h),
      Complex.norm_dslope_le_div_of_mapsTo_ball hd
        (fun z hz => by simpa [h₀] using (d' z hz).2.trans (hb z)) h⟩
  --> h : ¬‖z‖ < Y  ⊢ DifferentiableAt ℂ (dslope g 0) z ∧ ‖dslope g 0 z‖ ≤ b z / max Y ‖z‖
  · have hz₀ := norm_pos_iff.1 (hY.trans_le (not_lt.1 h))
    --> hz₀ : z ≠ 0
    rw [max_eq_right (not_lt.1 h), differentiableAt_dslope_of_ne hz₀, dslope_of_ne _ hz₀,
      slope_def_field, h₀, sub_zero, sub_zero, norm_div]
    --> ⊢ DifferentiableAt ℂ g z ∧ ‖g z‖ / ‖z‖ ≤ b z / ‖z‖
    exact (d z hz).imp_right (div_le_div_of_nonneg_right · (norm_nonneg z))

/-- An even function that vanishes at zero can be divided by `x²`. -/
theorem exists_div_sq (h : Strip Y (fun _ => M) f) (h₀ : f 0 = 0) (he : ∀ x, f (-x) = f x) :
    ∃ f' : ℝ → ℂ,
      Strip Y (fun z => 2 * M / (Y ^ 2 + z.re ^ 2)) f' ∧ ∀ x ≠ 0, f' x = f x / x ^ 2 := by
  have hM := (norm_nonneg _).trans (h.norm_le 0)
  --> hM : 0 ≤ M
  have hY := h.pos
  --> hY : 0 < Y
  obtain ⟨f₁, h₁, e₁⟩ := h.exists_div (fun _ => le_rfl) h₀
  --> f₁ : ℝ → ℂ;  h₁ : Strip Y (fun z => (if ‖z‖ < Y then M else M) / max Y ‖z‖) f₁
  --> e₁ : ∀ (x : ℝ), f x = ↑x * f₁ x
  simp only [ite_self] at h₁
  -- The first quotient is odd, so it vanishes at zero too.
  --> h₁ : Strip Y (fun z => M / max Y ‖z‖) f₁
  have odd := (h₁.continuous.comp' continuous_neg).ext_on (dense_compl_singleton 0)
    h₁.continuous.fun_neg fun x hx => mul_left_cancel₀ (Complex.ofReal_ne_zero.2 hx)
      (by linear_combination (norm := (push_cast; ring)) e₁ (-x) - e₁ x - he x)
  --> odd : (fun x => f₁ (-x)) = fun i => -f₁ i
  obtain ⟨f₂, h₂, e₂⟩ := h₁.exists_div (fun _ => div_le_div_of_nonneg_left hM hY (le_max_left _ _))
    (by simpa [self_eq_neg] using congrFun odd 0)
  --> f₂ : ℝ → ℂ;  h₂ : Strip Y (fun z => (if ‖z‖ < Y then M / Y else M / max Y ‖z‖) / max Y ‖z‖) f₂
  --> e₂ : ∀ (x : ℝ), f₁ x = ↑x * f₂ x
  refine ⟨f₂, h₂.mono fun z _ => ?_,
    fun x hx => by have := Complex.ofReal_ne_zero.2 hx; rw [e₁, e₂]; /-> x : ℝ;  hx : x ≠ 0;  this : ↑x ≠ 0  ⊢ f₂ x = ↑x * (↑x * f₂ x) / ↑x ^ 2 -/ field_simp⟩
  --> z : ℂ;  x✝ : |z.im| < Y
  --> ⊢ (if ‖z‖ < Y then M / Y else M / max Y ‖z‖) / max Y ‖z‖ ≤ 2 * M / (Y ^ 2 + z.re ^ 2)
  rw [ite_eq_right_iff.2 fun h => by rw [max_eq_left h.le], div_div,
    div_le_div_iff₀ (by positivity) (by positivity), ← sq_abs z.re]
  --> ⊢ M * (Y ^ 2 + |z.re| ^ 2) ≤ 2 * M * (max Y ‖z‖ * max Y ‖z‖)
  linear_combination M * (pow_le_pow_left₀ hY.le (le_max_left _ ‖z‖) 2 +
    pow_le_pow_left₀ (abs_nonneg _) (le_max_of_le_right (b := Y) z.abs_re_le_norm) 2)

end Strip

/-! ### The midpoint rule -/

/-- The sum of `exp (-a n)` over all `n ≥ N`. -/
noncomputable def geomTail (a : ℝ) (N : ℕ) : ℝ := exp (-a) ^ N / (1 - exp (-a))

theorem geomTail_pos {a : ℝ} (ha : 0 < a) (N : ℕ) : 0 < geomTail a N :=
  div_pos (by positivity) (sub_pos.2 (exp_lt_one_iff.2 (neg_neg_of_pos ha)))

/-- The tail of a series that decays geometrically. -/
theorem norm_tsum_sub_le_geomTail {a : ℝ} {u : ℕ → ℂ} {N : ℕ}
    (ha : 0 < a) (hu : ∀ n ≥ N, ‖u n‖ ≤ C * exp (-(a * n))) :
    Summable u ∧ ‖∑' n, u n - ∑ n ∈ .range N, u n‖ ≤ C * geomTail a N := by
  have hg := ((hasSum_geometric_of_lt_one (exp_pos _).le
    (exp_lt_one_iff.2 (neg_neg_of_pos ha))).mul_left (exp (-a) ^ N)).mul_left C
  --> hg : HasSum (fun i => C * (rexp (-a) ^ N * rexp (-a) ^ i)) (C * (rexp (-a) ^ N * (1 - rexp (-a))⁻¹))
  have hb (n) : ‖u (n + N)‖ ≤ C * (exp (-a) ^ N * exp (-a) ^ n) :=
    (hu _ le_add_self).trans_eq (by rw [← pow_add, ← exp_nat_mul]; /-> n : ℕ  ⊢ C * rexp (-(a * ↑(n + N))) = C * rexp (↑(N + n) * -a) -/ ring_nf)
  have hs := (summable_nat_add_iff N).1 (hg.summable.of_norm_bounded hb)
  --> hs : Summable u
  rw [← hs.sum_add_tsum_nat_add N, add_sub_cancel_left]
  --> ⊢ Summable u ∧ ‖∑' (i : ℕ), u (i + N)‖ ≤ C * geomTail a N
  exact ⟨hs, tsum_of_norm_bounded hg hb⟩

/-- The tails `|n| ≥ N` of a series over the integers that decays geometrically. The finite sum
counts `u 0` twice. -/
theorem norm_tsum_int_sub_le {a : ℝ} {u : ℤ → ℂ} (ha : 0 < a)
    (hu : ∀ n : ℤ, ‖u n‖ ≤ C * exp (-(a * |(n : ℝ)|))) (N : ℕ) :
    Summable u ∧ ‖∑' n, u n + u 0 - ∑ n ∈ .range N, (u n + u (-n))‖ ≤ 2 * C * geomTail a N := by
  have h₁ := norm_tsum_sub_le_geomTail (C := C) (N := N) (u := fun n => u n) ha
    fun n _ => by simpa using hu n
  --> h₁ : (Summable fun n => u ↑n) ∧ ‖∑' (n : ℕ), u ↑n - ∑ n ∈ Finset.range N, u ↑n‖ ≤ C * geomTail a N
  have h₂ := norm_tsum_sub_le_geomTail (C := C) (N := N) (u := fun n => u (-n)) ha
    fun n _ => by simpa using hu (-n)
  --> h₂ : (Summable fun n => u (-↑n)) ∧ ‖∑' (n : ℕ), u (-↑n) - ∑ n ∈ Finset.range N, u (-↑n)‖ ≤ C * geomTail a N
  rw [h₁.1.tsum_of_nat_of_neg h₂.1, sub_add_cancel, Finset.sum_add_distrib, add_sub_add_comm]
  --> ⊢ Summable u ∧ ‖∑' (n : ℕ), u ↑n - ∑ x ∈ Finset.range N, u ↑x + (∑' (n : ℕ), u (-↑n) - ∑ x ∈ Finset.range N, u (-↑x))‖ ≤ 2 * C * geomTail a N
  exact ⟨h₁.1.of_nat_of_neg h₂.1, (norm_add_le_of_le h₁.2 h₂.2).trans_eq (by ring)⟩

/-- Node `n` of the midpoint rule with the step `c`. -/
noncomputable def midNode (c : ℝ) (n : ℕ) : ℝ := c * (1 / 2 + n)

theorem mul_le_midNode {c : ℝ} (hc : 0 < c) (n : ℕ) : c * n ≤ midNode c n := by
  unfold midNode; /-> ⊢ c * ↑n ≤ c * (1 / 2 + ↑n) -/ linarith

theorem midNode_pos {c : ℝ} (hc : 0 < c) (n : ℕ) : 0 < midNode c n := by unfold midNode; /-> ⊢ 0 < c * (1 / 2 + ↑n) -/ positivity

theorem integral_of_even (hi : Integrable f) (he : ∀ x, f (-x) = f x) :
    ∫ x, f x = 2 * ∫ x in .Ioi 0, f x := by
  rw [← intervalIntegral.integral_Iic_add_Ioi (b := -0) hi.integrableOn hi.integrableOn,
    ← integral_comp_neg_Ioi, funext he, neg_zero, two_mul]

/-- **The midpoint rule** on the half line, for an even function, errs by at most
`(∫ β) / (exp (2 π Y / c) - 1)`. The decay `hd` only serves to justify Poisson's formula. -/
theorem Strip.midpoint {β : ℝ → ℝ} {c : ℝ} (h : Strip Y (β ·.re) f) (hβ : Integrable β)
    (he : ∀ x, f (-x) = f x) (hd : ∀ x, ‖f x‖ * x ^ 2 ≤ C) (hc : 0 < c) :
    Summable (fun n => f (midNode c n)) ∧
    ‖(∫ x in .Ioi 0, f x) - c * ∑' n, f (midNode c n)‖ ≤
      (∫ x, β x) * geomTail (2 * π * Y / c) 1 := by
  have hY := h.pos
  -- Rescale, so that the step is one.
  --> hY : 0 < Y
  have h' : Strip (Y / c) (fun z => β (c * z.re)) fun x => f (c * x) := by
    simpa using h.comp_affine (c := c) (Y' := Y / c) 0 (by rw [abs_of_pos hc]; /-> ⊢ c * (Y / c) = Y -/ field_simp)
  have hF (n : ℤ) : ‖𝓕 (fun x => f (c * x)) n‖ ≤
      (c⁻¹ * ∫ x, β x) * exp (-(2 * π * Y / c * |(n : ℝ)|)) :=
    (h'.norm_fourier_le (β := fun x => β (c * x)) (hβ.comp_mul_left' hc.ne') n).trans_eq <| by
      --> n : ℤ
      --> ⊢ (∫ (x : ℝ), β (c * x)) * rexp (-(Y / c * |2 * π * ↑n|)) = (c⁻¹ * ∫ (x : ℝ), β x) * rexp (-(2 * π * Y / c * |↑n|))
      rw [Measure.integral_comp_mul_left, abs_mul, abs_of_pos two_pi_pos, abs_inv, abs_of_pos hc,
        smul_eq_mul]
      --> ⊢ (c⁻¹ * ∫ (y : ℝ), β y) * rexp (-(Y / c * (2 * π * |↑n|))) = …
      ring_nf
  have hd' {x : ℝ} (hx : x ≠ 0) : ‖f (c * x)‖ ≤ C / c ^ 2 * (x ^ 2)⁻¹ := by
    rw [le_mul_inv_iff₀ (by positivity), le_div_iff₀ (by positivity)]; /-> ⊢ ‖f (c * x)‖ * x ^ 2 * c ^ 2 ≤ C -/ linear_combination hd (c * x)
  have hs : Summable fun n => f (midNode c n) := .of_norm_bounded
    (.mul_left _ (by simpa [add_comm] using (summable_one_div_nat_add_rpow (1 / 2) 2).2 one_lt_two))
    fun n : ℕ => hd' (x := 1 / 2 + n) (by positivity)
  -- By Poisson's formula, the error is the sum of the transform over the nonzero integers.
  have hP := tsum_eq_tsum_fourier_of_rpow_decay_of_summable h'.continuous one_lt_two
    (.of_bound (C / c ^ 2) (mem_of_superset (isCompact_singleton (x := 0)).compl_mem_cocompact
      fun x hx => by simpa [zpow_ofNat] using hd' hx))
    (norm_tsum_int_sub_le (by positivity) hF 0).1 (1 / 2)
  --> hP : ∑' (n : ℤ), f (c * (1 / 2 + ↑n)) = ∑' (n : ℤ), 𝓕 (fun x => f (c * x)) ↑n * (fourier n) ↑(1 / 2)
  have key := (norm_tsum_int_sub_le
    (u := fun n => 𝓕 (fun x => f (c * x)) n * fourier n ((1 / 2 : ℝ) : UnitAddCircle))
    (a := 2 * π * Y / c) (by positivity)
    (fun n => by rw [norm_mul, fourier_apply, Circle.norm_coe, mul_one]; exact hF n) 1).2
  --> key : ‖∑' (n : ℤ), 𝓕 (fun x => f (c * x)) ↑n * (fourier n) ↑(1 / 2) + 𝓕 (fun x => f (c * x)) ↑0 * (fourier 0) ↑(1 / 2) - ∑ n ∈ Finset.range 1, (𝓕 (fun x => f (c * x)) ↑↑n * (fourier ↑n) ↑(1 / 2) + 𝓕 (fun x => f (c * x)) ↑(-↑n) * (fourier (-↑n)) ↑(1 / 2))‖ ≤ 2 * (c⁻¹ * ∫ (x : ℝ), β x) * geomTail (2 * π * Y / c) 1
  rw [← hP, (HasSum.of_nat_of_neg_add_one (f := fun n : ℤ => f (c * (1 / 2 + n))) hs.hasSum
    (hs.hasSum.congr_fun fun n =>
      (he _).symm.trans (congrArg f (by push_cast [midNode]; ring)))).tsum_eq] at key
  --> key : ‖∑' (b : ℕ), f (midNode c b) + ∑' (b : ℕ), f (midNode c b) + … - …‖ ≤ …
  have h₀ : 𝓕 (fun x => f (c * x)) 0 = (c : ℂ)⁻¹ * (2 * ∫ x in .Ioi 0, f x) := by
    simp [fourier_real_eq, Measure.integral_comp_mul_left, abs_of_pos hc,
      integral_of_even (hβ.mono' h.continuous.aestronglyMeasurable (.of_forall h.norm_le)) he]
  simp only [Finset.sum_range_one, Nat.cast_zero, neg_zero, Int.cast_zero, fourier_zero, h₀] at key
  --> key : ‖… + (↑c)⁻¹ * (2 * ∫ (x : ℝ) in Set.Ioi 0, f x) * 1 - ((↑c)⁻¹ * (2 * ∫ (x : ℝ) in Set.Ioi 0, f x) * 1 + (↑c)⁻¹ * (2 * ∫ (x : ℝ) in Set.Ioi 0, f x) * 1)‖ ≤ …
  have := Complex.ofReal_ne_zero.2 hc.ne'
  --> this : ↑c ≠ 0
  rw [norm_sub_rev]
  --> ⊢ (Summable fun n => f (midNode c n)) ∧ ‖↑c * ∑' (n : ℕ), f (midNode c n) - ∫ (x : ℝ) in Set.Ioi 0, f x‖ ≤ …
  exact ⟨hs, (congrArg norm (by push_cast; field_simp; ring)).trans_le
    ((norm_mul_le_of_le (Complex.norm_of_nonneg (half_pos hc).le).le key).trans_eq (by field_simp))⟩

theorem sq_le_exp_abs {σ : ℝ} (hσ : 0 < σ) (x : ℝ) : x ^ 2 ≤ 2 / σ ^ 2 * exp (σ * |x|) := by
  have h := mul_nonneg hσ.le (abs_nonneg x)
  --> h : 0 ≤ σ * |x|
  rw [← sq_abs]
  --> ⊢ |x| ^ 2 ≤ 2 / σ ^ 2 * rexp (σ * |x|)
  field_simp
  --> ⊢ |x| ^ 2 * σ ^ 2 ≤ 2 * rexp (|x| * σ)
  linarith [quadratic_le_exp_of_nonneg h, congrArg exp (mul_comm σ |x|)]

/-- The midpoint rule with `N` nodes, for a function that decays exponentially. -/
theorem Strip.midpoint_exp {β : ℝ → ℝ} {c σ : ℝ} {N : ℕ} (h : Strip Y (β ·.re) f)
    (hβ : Integrable β) (he : ∀ x, f (-x) = f x) (hσ : 0 < σ)
    (hc : 0 < c) (hd : ∀ x ≥ c * N, ‖f x‖ ≤ C * exp (-(σ * x))) :
    ‖(∫ x in .Ioi 0, f x) - c * ∑ n ∈ .range N, f (midNode c n)‖ ≤
      (∫ x, β x) * geomTail (2 * π * Y / c) 1 + c * (C * geomTail (σ * c) N) := by
  have hC := nonneg_of_mul_nonneg_left ((norm_nonneg _).trans (hd _ le_rfl)) (exp_pos _)
  --> hC : 0 ≤ C
  obtain ⟨K, hK⟩ := (isCompact_closedBall 0 (c * N)).exists_bound_of_continuousOn
    (h.continuous.norm.fun_mul (continuous_pow 2)).continuousOn
  --> K : ℝ;  hK : ∀ x ∈ closedBall 0 (c * ↑N), ‖‖f x‖ * x ^ 2‖ ≤ K
  refine (norm_sub_le_norm_sub_add_norm_sub _ _ _).trans
    (add_le_add (h.midpoint (C := max K (C * (2 / σ ^ 2))) hβ he (fun x => ?_) hc).2 ?_)
  --> x : ℝ  ⊢ ‖f x‖ * x ^ 2 ≤ max K (C * (2 / σ ^ 2))
  · refine le_max_iff.2
      ((le_total |x| (c * N)).imp (fun hx => (le_abs_self _).trans (hK x (by simpa))) fun hx => ?_)
    --> hx : c * ↑N ≤ |x|  ⊢ ‖f x‖ * x ^ 2 ≤ C * (2 / σ ^ 2)
    rw [← abs_by_cases (f · = f x) rfl (he x)]
    --> ⊢ ‖f |x|‖ * x ^ 2 ≤ C * (2 / σ ^ 2)
    exact (mul_le_mul (hd _ hx) (sq_le_exp_abs hσ x) (sq_nonneg x) (by positivity)).trans_eq
      (by rw [exp_neg]; /-> ⊢ C * (rexp (σ * |x|))⁻¹ * (2 / σ ^ 2 * rexp (σ * |x|)) = C * (2 / σ ^ 2) -/ field_simp)
  -- The omitted nodes are bounded by a geometric series.
  --> ⊢ ‖↑c * ∑' (n : ℕ), f (midNode c n) - ↑c * ∑ n ∈ Finset.range N, f (midNode c n)‖ ≤ c * (C * geomTail (σ * c) N)
  rw [← mul_sub]
  --> ⊢ ‖↑c * (∑' (n : ℕ), f (midNode c n) - ∑ n ∈ Finset.range N, f (midNode c n))‖ ≤ c * (C * geomTail (σ * c) N)
  refine norm_mul_le_of_le (Complex.norm_of_nonneg hc.le).le
    (norm_tsum_sub_le_geomTail (mul_pos hσ hc) fun n hn => ?_).2
  --> n : ℕ;  hn : n ≥ N  ⊢ ‖f (midNode c n)‖ ≤ C * rexp (-(σ * c * ↑n))
  have := mul_le_midNode hc n
  --> this : c * ↑n ≤ midNode c n
  exact (hd _ (this.trans' (by gcongr))).trans (by rw [mul_assoc]; /-> ⊢ C * rexp (-(σ * midNode c n)) ≤ C * rexp (-(σ * (c * ↑n))) -/ gcongr)

end Jellium.Math

end Jellium.Math.Approximation.Strip

section Jellium.Math.Special.Bessel

/-!
# Spherical Bessel functions

We define `jₙ(z) / zⁿ` by Poisson's integral, as the Fourier transform of `(1 - t²)ⁿ` on `[-1, 1]`.
Its derivative and its recurrence then come from integrating by parts.

These are the radial parts of a plane wave. In the names, `c` marks a complex argument, and `Red`
the *reduced* function `jₙ(z) / zⁿ`, which is even and doesn't vanish at the origin.

## Main statements

* `bessel_recurrence`, `mul_bessel_zero` and `mul_bessel_one` determine them from the sine and the
  cosine.
* `norm_cbesselRed_le`: `|jₙ(z)| ≤ |z|ⁿ exp |Im z| / (2 n + 1)!!`.
* `abs_besselRed_sub_sum_le`: the error of their power series.
-/

open MeasureTheory
open Complex (I)
open scoped Shortcuts

namespace Jellium.Math

/-- The Fourier transform of a function on `[-1, 1]`. -/
noncomputable def segmentFourier (f : ℝ → ℝ) (z : ℂ) : ℂ :=
  ∫ t in -1..1, f t * Complex.exp (z * (t * I))

section Segment

variable {f g h : ℝ → ℝ} (z : ℂ)

theorem segmentFourier_zero : segmentFourier f 0 = (∫ t in -1..1, f t : ℝ) := by
  simp only [segmentFourier, zero_mul, Complex.exp_zero, mul_one, intervalIntegral.integral_ofReal]

theorem segmentFourier_const_mul (c : ℝ) :
    segmentFourier (fun t => c * f t) z = c * segmentFourier f z := by
  simp only [segmentFourier, Complex.ofReal_mul, mul_assoc, intervalIntegral.integral_const_mul]

theorem segmentFourier_add (hf : Continuous f) (hg : Continuous g) :
    segmentFourier (fun t => f t + g t) z = segmentFourier f z + segmentFourier g z := by
  simp only [segmentFourier, Complex.ofReal_add, add_mul]
  --> ⊢ ∫ (t : ℝ) in -1..1, ↑(f t) * Complex.exp (z * (↑t * I)) + ↑(g t) * Complex.exp (z * (↑t * I)) = (∫ (t : ℝ) in -1..1, ↑(f t) * Complex.exp (z * (↑t * I))) + ∫ (t : ℝ) in -1..1, ↑(g t) * Complex.exp (z * (↑t * I))
  apply intervalIntegral.integral_add <;> exact Continuous.intervalIntegrable (by fun_prop) _ _

private theorem norm_mul_exp_le {t : ℝ} (ht : t ∈ Set.Ioc (-1) 1) (c : ℝ) :
    ‖c * Complex.exp (z * (t * I))‖ ≤ |c| * Real.exp |z.im| := by
  refine norm_mul_le_of_le (Complex.norm_real c).le ((Complex.norm_exp _).trans_le ?_)
  --> ⊢ Real.exp (z * (↑t * I)).re ≤ Real.exp |z.im|
  refine Real.exp_le_exp.2 ((le_abs_self _).trans ?_)
  --> ⊢ |(z * (↑t * I)).re| ≤ |z.im|
  simpa using mul_le_of_le_one_right (abs_nonneg z.im) (abs_le.2 ⟨ht.1.le, ht.2⟩)

/-- The easy half of the Paley-Wiener theorem. -/
theorem norm_segmentFourier_le (hg : Continuous g) (h : ∀ t ∈ Set.Ioc (-1) 1, |f t| ≤ g t) :
    ‖segmentFourier f z‖ ≤ (∫ t in -1..1, g t) * Real.exp |z.im| := by
  rw [← intervalIntegral.integral_mul_const]
  --> ⊢ ‖segmentFourier f z‖ ≤ ∫ (x : ℝ) in -1..1, g x * Real.exp |z.im|
  exact intervalIntegral.norm_integral_le_of_norm_le (by simp)
    (.of_forall fun t ht =>
      (norm_mul_exp_le z ht _).trans (mul_le_mul_of_nonneg_right (h t ht) (Real.exp_nonneg _)))
    ((hg.mul_const _).intervalIntegrable _ _)

/-- Differentiating the transform multiplies the function by `i t`. -/
theorem hasDerivAt_segmentFourier (hf : Continuous f) :
    HasDerivAt (segmentFourier f) (I * segmentFourier (fun t => t * f t) z) z := by
  rw [segmentFourier, ← intervalIntegral.integral_const_mul]
  --> ⊢ HasDerivAt (segmentFourier f) (∫ (x : ℝ) in -1..1, I * (↑(x * f x) * Complex.exp (z * (↑x * I)))) z
  refine (intervalIntegral.hasDerivAt_integral_of_dominated_loc_of_deriv_le
    (F := fun z t => f t * Complex.exp (z * (t * I)))
    (F' := fun z t => I * ((t * f t : ℝ) * Complex.exp (z * (t * I))))
    (bound := fun t => |t * f t| * Real.exp (|z.im| + 1))
    ((Complex.continuous_im.abs.tendsto z).eventually_le_const (lt_add_one _))
    (.of_forall fun _ => Continuous.aestronglyMeasurable (by fun_prop))
    (Continuous.intervalIntegrable (by fun_prop) _ _)
    (Continuous.aestronglyMeasurable (by fun_prop)) (.of_forall fun t ht w hw => ?_)
    (Continuous.intervalIntegrable (by fun_prop) _ _) (.of_forall fun t _ w _ =>
      ((hasDerivAt_mul_const _).cexp.const_mul _).congr_deriv (by push_cast; ring))).2
  --> t : ℝ;  ht : t ∈ Set.uIoc (-1) 1;  w : ℂ;  hw : w ∈ {x | (fun a => |a.im| ≤ |z.im| + 1) x}
  --> ⊢ ‖I * (↑(t * f t) * Complex.exp (w * (↑t * I)))‖ ≤ |t * f t| * Real.exp (|z.im| + 1)
  rw [norm_mul, Complex.norm_I, one_mul]
  --> ⊢ ‖↑(t * f t) * Complex.exp (w * (↑t * I))‖ ≤ |t * f t| * Real.exp (|z.im| + 1)
  exact (norm_mul_exp_le w (by simpa using ht) _).trans
    (mul_le_mul_of_nonneg_left (Real.exp_le_exp.2 hw) (abs_nonneg _))

/-- Integration by parts. -/
theorem segmentFourier_deriv (h : ∀ t, HasDerivAt f (g t) t) (hg : Continuous g) :
    segmentFourier f z * (z * I) =
      f 1 * Complex.exp (z * I) - f (-1) * Complex.exp (-z * I) - segmentFourier g z := by
  rw [segmentFourier, ← intervalIntegral.integral_mul_const]
  --> ⊢ ∫ (x : ℝ) in -1..1, ↑(f x) * Complex.exp (z * (↑x * I)) * (z * I) = …
  simp only [mul_assoc]
  --> ⊢ ∫ (x : ℝ) in -1..1, ↑(f x) * (Complex.exp (z * (↑x * I)) * (z * I)) = …
  rw [intervalIntegral.integral_mul_deriv_eq_deriv_mul (fun t _ => (h t).ofReal_comp)
    (fun t _ => ((hasDerivAt_mul_const I).const_mul z).cexp.comp_ofReal)
    (Continuous.intervalIntegrable (by fun_prop) _ _)
    (Continuous.intervalIntegrable (by fun_prop) _ _)]
  --> ⊢ ↑(f 1) * Complex.exp (z * (↑1 * I)) - ↑(f (-1)) * Complex.exp (z * (↑(-1) * I)) - ∫ (x : ℝ) in -1..1, ↑(g x) * Complex.exp (z * (↑x * I)) = …
  simp [segmentFourier]

end Segment

variable (n : ℕ) (z : ℂ) (r : ℝ)

/-! ### Poisson's integral -/

/-- The entire function `jₙ(z) / zⁿ`. -/
noncomputable def cbesselRed : ℂ :=
  segmentFourier (fun t => (1 - t ^ 2) ^ n) z / (2 ^ (n + 1) * n.factorial)

/-- `jₙ(r) / rⁿ` on the real line. -/
noncomputable def besselRed : ℝ := (cbesselRed n r).re

/-- The spherical Bessel function `jₙ(z)`. -/
noncomputable def cbessel : ℂ := z ^ n * cbesselRed n z

/-- The spherical Bessel function `jₙ(r)` on the real line. -/
noncomputable def bessel : ℝ := r ^ n * besselRed n r

/-- The value `1 / (2n + 1)!!` of `jₙ(r) / rⁿ` at the origin. -/
noncomputable def besselLead : ℝ := 2 ^ n * n.factorial / (2 * n + 1).factorial

theorem besselLead_succ : besselLead (n + 1) = besselLead n / (2 * n + 3) := by
  simp only [besselLead, Nat.mul_succ, Nat.factorial_succ]
  --> ⊢ 2 ^ (n + 1) * ↑((n + 1) * n.factorial) / ↑((2 * n + 2 + 1) * ((2 * n + 1 + 1) * ((2 * n + 1) * (2 * n).factorial))) = 2 ^ n * ↑n.factorial / ↑((2 * n + 1) * (2 * n).factorial) / (2 * ↑n + 3)
  push_cast
  --> ⊢ 2 ^ (n + 1) * ((↑n + 1) * ↑n.factorial) / ((2 * ↑n + 2 + 1) * ((2 * ↑n + 1 + 1) * ((2 * ↑n + 1) * ↑(2 * n).factorial))) = 2 ^ n * ↑n.factorial / ((2 * ↑n + 1) * ↑(2 * n).factorial) / (2 * ↑n + 3)
  field

theorem besselLead_pos : 0 < besselLead n := by unfold besselLead; /-> ⊢ 0 < 2 ^ n * ↑n.factorial / ↑(2 * n + 1).factorial -/ positivity

theorem segmentFourier_pow :
    segmentFourier (fun t => (1 - t ^ 2) ^ n) z = 2 ^ (n + 1) * n.factorial * cbesselRed n z :=
  (mul_div_cancel₀ _ (by simp [n.factorial_ne_zero])).symm

theorem hasDerivAt_one_sub_sq_pow (t : ℝ) :
    HasDerivAt (fun t : ℝ => (1 - t ^ 2) ^ (n + 1)) (-2 * (n + 1) * (t * (1 - t ^ 2) ^ n)) t :=
  (((hasDerivAt_pow 2 t).const_sub 1).fun_pow _).congr_deriv (by push_cast; /-> ⊢ (↑n + 1) * (1 - t ^ 2) ^ n * -(2 * t ^ 1) = -2 * (↑n + 1) * (t * (1 - t ^ 2) ^ n) -/ ring)

theorem segmentFourier_mul_pow :
    segmentFourier (fun t => t * (1 - t ^ 2) ^ n) z =
      2 ^ (n + 1) * n.factorial * (z * I * cbesselRed (n + 1) z) := by
  have h := segmentFourier_deriv z (hasDerivAt_one_sub_sq_pow n) (by fun_prop)
  --> h : segmentFourier (fun t => (1 - t ^ 2) ^ (n + 1)) z * (z * I) = ↑((1 - 1 ^ 2) ^ (n + 1)) * Complex.exp (z * I) - ↑((1 - (-1) ^ 2) ^ (n + 1)) * Complex.exp (-z * I) - segmentFourier (fun t => -2 * (↑n + 1) * (t * (1 - t ^ 2) ^ n)) z
  rw [segmentFourier_const_mul, segmentFourier_pow, Nat.factorial_succ] at h
  --> h : 2 ^ (n + 1 + 1) * ↑((n + 1) * n.factorial) * cbesselRed (n + 1) z * (z * I) = … - ↑(-2 * (↑n + 1)) * segmentFourier (fun t => t * (1 - t ^ 2) ^ n) z
  push_cast at h
  --> h : 2 ^ (n + 1 + 1) * ((↑n + 1) * ↑n.factorial) * cbesselRed (n + 1) z * (z * I) = (1 - 1 ^ 2) ^ (n + 1) * Complex.exp (z * I) - (1 - (-1) ^ 2) ^ (n + 1) * Complex.exp (-z * I) - -2 * (↑n + 1) * …
  exact mul_left_cancel₀ n.cast_add_one_ne_zero (by linear_combination -h / 2)

/-- Rayleigh's formula: differentiation raises the order. -/
theorem hasDerivAt_cbesselRed : HasDerivAt (cbesselRed n) (-z * cbesselRed (n + 1) z) z := by
  refine ((hasDerivAt_segmentFourier z (f := fun t => (1 - t ^ 2) ^ n) (by fun_prop)).div_const
    _).congr_deriv ?_
  --> ⊢ I * segmentFourier (fun t => t * (1 - t ^ 2) ^ n) z / (2 ^ (n + 1) * ↑n.factorial) = -z * cbesselRed (n + 1) z
  rw [segmentFourier_mul_pow, mul_left_comm, mul_div_cancel_left₀ _ (by simp [n.factorial_ne_zero])]
  --> ⊢ I * (z * I * cbesselRed (n + 1) z) = -z * cbesselRed (n + 1) z
  linear_combination z * cbesselRed (n + 1) z * Complex.I_sq

/-- The three-term recurrence. -/
theorem cbesselRed_recurrence :
    cbesselRed n z = (2 * n + 3) * cbesselRed (n + 1) z - z ^ 2 * cbesselRed (n + 2) z := by
  have h := segmentFourier_deriv z
    (g := fun t => (2 * n + 3) * (1 - t ^ 2) ^ (n + 1) + -2 * (n + 1) * (1 - t ^ 2) ^ n)
    (fun t => ((hasDerivAt_id' t).fun_mul (hasDerivAt_one_sub_sq_pow n t)).congr_deriv (by ring))
    (by fun_prop)
  --> h : segmentFourier (fun i => i * (1 - i ^ 2) ^ (n + 1)) z * (z * I) = ↑(1 * (1 - 1 ^ 2) ^ (n + 1)) * Complex.exp (z * I) - ↑(-1 * (1 - (-1) ^ 2) ^ (n + 1)) * Complex.exp (-z * I) - segmentFourier (fun t => (2 * ↑n + 3) * (1 - t ^ 2) ^ (n + 1) + -2 * (↑n + 1) * (1 - t ^ 2) ^ n) z
  rw [segmentFourier_add _ (by fun_prop) (by fun_prop)] at h
  --> h : … = … - (segmentFourier (fun t => …) z + segmentFourier (fun t => -2 * (↑n + 1) * (1 - t ^ 2) ^ n) z)
  simp only [segmentFourier_const_mul, segmentFourier_pow, segmentFourier_mul_pow] at h
  --> h : 2 ^ (n + 1 + 1) * ↑(n + 1).factorial * (z * I * cbesselRed (n + 1 + 1) z) * (z * I) = … - (↑(2 * ↑n + 3) * (2 ^ (n + 1 + 1) * ↑(n + 1).factorial * cbesselRed (n + 1) z) + ↑(-2 * (↑n + 1)) * (2 ^ (n + 1) * ↑n.factorial * cbesselRed n z))
  apply mul_left_cancel₀ (a := (2 ^ (n + 2) * (n + 1).factorial : ℂ))
    (by simp [Nat.factorial_ne_zero])
  --> ⊢ 2 ^ (n + 2) * ↑(n + 1).factorial * cbesselRed n z = 2 ^ (n + 2) * ↑(n + 1).factorial * ((2 * ↑n + 3) * cbesselRed (n + 1) z - z ^ 2 * cbesselRed (n + 2) z)
  push_cast [Nat.factorial_succ] at h ⊢
  --> h : 2 ^ (n + 1 + 1) * ((↑n + 1) * ↑n.factorial) * (z * I * cbesselRed (n + 1 + 1) z) * (z * I) = 1 * (1 - 1 ^ 2) ^ (n + 1) * Complex.exp (z * I) - -1 * (1 - (-1) ^ 2) ^ (n + 1) * Complex.exp (-z * I) - ((2 * ↑n + 3) * (2 ^ (n + 1 + 1) * ((↑n + 1) * ↑n.factorial) * cbesselRed (n + 1) z) + -2 * (↑n + 1) * …)
  --> ⊢ 2 ^ (n + 2) * ((↑n + 1) * ↑n.factorial) * cbesselRed n z = 2 ^ (n + 2) * ((↑n + 1) * ↑n.factorial) * …
  linear_combination 2 ^ (n + 2) * (n + 1) * n.factorial * z ^ 2 * cbesselRed (n + 2) z *
    Complex.I_sq - h

theorem cbesselRed_neg : cbesselRed n (-z) = cbesselRed n z := by
  have h := intervalIntegral.integral_comp_neg (a := -1) (b := 1)
    fun t : ℝ => ((1 - t ^ 2) ^ n : ℝ) * Complex.exp (z * (t * I))
  --> h : ∫ (x : ℝ) in -1..1, ↑((1 - (-x) ^ 2) ^ n) * Complex.exp (z * (↑(-x) * I)) = ∫ (x : ℝ) in -1..- -1, ↑((1 - x ^ 2) ^ n) * Complex.exp (z * (↑x * I))
  rw [neg_neg] at h
  --> h : … = ∫ (x : ℝ) in -1..1, …
  exact congrArg (· / _) ((intervalIntegral.integral_congr fun t _ => by simp).trans h)

/-- Bessel functions are real on the real line. -/
theorem ofReal_besselRed : besselRed n r = cbesselRed n r := by
  refine Complex.conj_eq_iff_re.1 (.trans ?_ (cbesselRed_neg n r))
  --> ⊢ (starRingEnd ℂ) (cbesselRed n ↑r) = cbesselRed n (-↑r)
  simp [cbesselRed, segmentFourier, intervalIntegral, ← integral_conj, ← Complex.exp_conj,
    map_ofNat]

theorem ofReal_bessel : bessel n r = cbessel n r := by
  rw [bessel, cbessel, Complex.ofReal_mul, Complex.ofReal_pow, ofReal_besselRed]

@[fun_prop]
theorem differentiable_cbesselRed : Differentiable ℂ (cbesselRed n) :=
  fun z => (hasDerivAt_cbesselRed n z).differentiableAt

@[fun_prop]
theorem differentiable_cbessel : Differentiable ℂ (cbessel n) := by unfold cbessel; /-> ⊢ Differentiable ℂ fun z => z ^ n * cbesselRed n z -/ fun_prop

theorem hasDerivAt_besselRed : HasDerivAt (besselRed n) (-r * besselRed (n + 1) r) r :=
  (hasDerivAt_cbesselRed n r).real_of_complex.congr_deriv (by simp [besselRed])

@[fun_prop]
theorem continuous_besselRed : Continuous (besselRed n) :=
  continuous_iff_continuousAt.2 fun r => (hasDerivAt_besselRed n r).continuousAt

@[fun_prop]
theorem continuous_bessel : Continuous (bessel n) := by unfold bessel; /-> ⊢ Continuous fun r => r ^ n * besselRed n r -/ fun_prop

theorem besselRed_recurrence :
    besselRed n r = (2 * n + 3) * besselRed (n + 1) r - r ^ 2 * besselRed (n + 2) r :=
  Complex.ofReal_injective (by push_cast [ofReal_besselRed]; /-> ⊢ cbesselRed n ↑r = (2 * ↑n + 3) * cbesselRed (n + 1) ↑r - ↑r ^ 2 * cbesselRed (n + 2) ↑r -/ exact cbesselRed_recurrence n r)

theorem bessel_recurrence :
    r * (bessel n r + bessel (n + 2) r) = (2 * n + 3) * bessel (n + 1) r := by
  simp only [bessel, besselRed_recurrence n]; /-> ⊢ r * (r ^ n * ((2 * ↑n + 3) * besselRed (n + 1) r - r ^ 2 * besselRed (n + 2) r) + r ^ (n + 2) * besselRed (n + 2) r) = (2 * ↑n + 3) * (r ^ (n + 1) * besselRed (n + 1) r) -/ ring

theorem bessel_neg : bessel n (-r) = (-1) ^ n * bessel n r := by
  simp only [bessel, besselRed, Complex.ofReal_neg, cbesselRed_neg, neg_pow r, mul_assoc]

theorem mul_bessel_zero : r * bessel 0 r = Real.sin r := by
  have h := congrArg Complex.im (segmentFourier_deriv r (hasDerivAt_const · 1) continuous_const)
  --> h : (segmentFourier (fun x => 1) ↑r * (↑r * I)).im = (↑1 * Complex.exp (↑r * I) - ↑1 * Complex.exp (-↑r * I) - segmentFourier (fun x => 0) ↑r).im
  rw [show segmentFourier (fun _ => 1) r = 2 * besselRed 0 r by
    simpa [ofReal_besselRed] using segmentFourier_pow 0 r] at h
  --> h : (2 * ↑(besselRed 0 r) * (↑r * I)).im = …
  have : 2 * bessel 0 r * r = Real.sin r + Real.sin r := by
    simpa [segmentFourier, Complex.exp_im, bessel] using h
  linarith

theorem mul_bessel_one : r * bessel 1 r = bessel 0 r - Real.cos r := by
  have h₀ := mul_bessel_zero
  --> h₀ : ∀ (r : ℝ), r * bessel 0 r = Real.sin r
  simp only [bessel, pow_zero, one_mul] at h₀ ⊢
  --> h₀ : ∀ (r : ℝ), r * besselRed 0 r = Real.sin r
  --> ⊢ r * (r ^ 1 * besselRed 1 r) = besselRed 0 r - Real.cos r
  linear_combination (Real.hasDerivAt_sin r).unique
    (((hasDerivAt_id' r).fun_mul (hasDerivAt_besselRed 0 r)).congr_of_eventuallyEq
      (.of_forall fun r => (h₀ r).symm))

/-! ### Bounds and the power series -/

theorem besselRed_zero : besselRed n 0 = besselLead n := by
  induction n with
  --> ⊢ besselRed 0 0 = besselLead 0
  | zero => simpa [bessel, besselLead, sub_eq_zero] using (mul_bessel_one 0).symm
  --> ih : besselRed n 0 = besselLead n  ⊢ besselRed (n + 1) 0 = besselLead (n + 1)
  | succ n ih => rw [besselLead_succ, ← ih, besselRed_recurrence n]; /-> ⊢ besselRed (n + 1) 0 = ((2 * ↑n + 3) * besselRed (n + 1) 0 - 0 ^ 2 * besselRed (n + 2) 0) / (2 * ↑n + 3) -/ field

theorem integral_one_sub_sq_pow :
    ∫ t in -1..1, (1 - t ^ 2) ^ n = 2 ^ (n + 1) * n.factorial * besselLead n := by
  have h := segmentFourier_pow n 0
  --> h : segmentFourier (fun t => (1 - t ^ 2) ^ n) 0 = 2 ^ (n + 1) * ↑n.factorial * cbesselRed n 0
  rw [segmentFourier_zero, ← Complex.ofReal_zero, ← ofReal_besselRed, besselRed_zero] at h
  --> h : ↑(∫ (t : ℝ) in -1..1, (1 - t ^ 2) ^ n) = 2 ^ (n + 1) * ↑n.factorial * ↑(besselLead n)
  exact_mod_cast h

/-- The leading term bounds a Bessel function, up to `exp |Im z|`. -/
theorem norm_cbesselRed_le : ‖cbesselRed n z‖ ≤ besselLead n * Real.exp |z.im| := by
  have h := norm_segmentFourier_le z (g := fun t => (1 - t ^ 2) ^ n) (by fun_prop) fun t ht =>
    (abs_of_nonneg (pow_nonneg (by nlinarith [ht.1, ht.2]) n)).le
  --> h : ‖segmentFourier (fun t => (1 - t ^ 2) ^ n) z‖ ≤ (∫ (t : ℝ) in -1..1, (1 - t ^ 2) ^ n) * Real.exp |z.im|
  simpa [segmentFourier_pow, integral_one_sub_sq_pow, mul_assoc, n.factorial_pos] using h

theorem abs_besselRed_le : |besselRed n r| ≤ besselLead n := by
  simpa [← ofReal_besselRed] using norm_cbesselRed_le n r

/-- The terms of the power series of `jₙ(r) / rⁿ`. -/
noncomputable def besselTerm (k : ℕ) : ℝ := (-r ^ 2 / 2) ^ k / k.factorial * besselLead (n + k)

/-- The error of the power series is at most the first term that is left out. -/
theorem abs_besselRed_sub_sum_le (K : ℕ) (hr : 0 ≤ r) :
    |besselRed n r - ∑ k ∈ .range K, besselTerm n r k| ≤ (-1) ^ K * besselTerm n r K := by
  induction K generalizing n r with
  --> ⊢ |besselRed n r - ∑ k ∈ Finset.range 0, besselTerm n r k| ≤ (-1) ^ 0 * besselTerm n r 0
  | zero => simpa [besselTerm] using abs_besselRed_le n r
  | succ K ih =>
    -- The derivative of the error is `-r` times the error for the next order, with one term fewer.
    --> ih : ∀ (n : ℕ) (r : ℝ), 0 ≤ r → |besselRed n r - ∑ k ∈ Finset.range K, besselTerm n r k| ≤ (-1) ^ K * besselTerm n r K
    --> ⊢ |besselRed n r - ∑ k ∈ Finset.range (K + 1), besselTerm n r k| ≤ (-1) ^ (K + 1) * besselTerm n r (K + 1)
    have hT (k r) : HasDerivAt (besselTerm n · (k + 1)) (-r * besselTerm (n + 1) r k) r :=
      (((((hasDerivAt_pow 2 r).fun_neg.div_const 2).fun_pow _).div_const _).mul_const
        _).congr_deriv <| by
          --> hr : 0 ≤ r✝;  k : ℕ
          --> ⊢ ↑(k + 1) * (-r ^ 2 / 2) ^ (k + 1 - 1) * (-(↑2 * r ^ (2 - 1)) / 2) / ↑(k + 1).factorial * besselLead (n + (k + 1)) = -r * besselTerm (n + 1) r k
          rw [besselTerm, add_right_comm n, ← add_assoc n, Nat.factorial_succ]; push_cast; /-> ⊢ (↑k + 1) * (-r ^ 2 / 2) ^ k * (-(2 * r ^ 1) / 2) / ((↑k + 1) * ↑k.factorial) * besselLead (n + k + 1) = -r * ((-r ^ 2 / 2) ^ k / ↑k.factorial * besselLead (n + k + 1)) -/ field
    have hd (r) := (hasDerivAt_besselRed n r).fun_sub
      ((HasDerivAt.fun_sum (u := .range K) fun k _ => hT k r).add_const (besselLead n))
    --> hd : ∀ (r : ℝ), HasDerivAt (fun i => besselRed n i - (∑ i_1 ∈ Finset.range K, besselTerm n i (i_1 + 1) + besselLead n)) (-r * besselRed (n + 1) r - ∑ i ∈ Finset.range K, -r * besselTerm (n + 1) r i) r
    rw [Finset.sum_range_succ', show besselTerm n r 0 = besselLead n by simp [besselTerm]]
    --> ⊢ |besselRed n r - (∑ k ∈ Finset.range K, besselTerm n r (k + 1) + besselLead n)| ≤ …
    refine image_norm_le_of_norm_deriv_right_le_deriv_boundary
      (HasDerivAt.continuousOn fun r _ => hd r) (fun r _ => (hd r).hasDerivWithinAt)
      (by simp [besselTerm, besselRed_zero]) (fun r => (hT K r).const_mul ((-1) ^ (K + 1)))
      (fun r hr => ?_) ⟨hr, le_rfl⟩
    --> hr✝ : 0 ≤ r✝;  hr : r ∈ Set.Ico 0 r✝
    --> ⊢ ‖-r * besselRed (n + 1) r - ∑ i ∈ Finset.range K, -r * besselTerm (n + 1) r i‖ ≤ (-1) ^ (K + 1) * (-r * besselTerm (n + 1) r K)
    rw [← Finset.mul_sum, ← mul_sub, norm_mul, norm_neg, Real.norm_of_nonneg hr.1]
    --> ⊢ r * ‖besselRed (n + 1) r - ∑ i ∈ Finset.range K, besselTerm (n + 1) r i‖ ≤ …
    exact (mul_le_mul_of_nonneg_left (ih _ r hr.1) hr.1).trans_eq (by ring)

attribute [irreducible] cbesselRed besselRed

end Jellium.Math

end Jellium.Math.Special.Bessel

section Jellium.Math.Special.Legendre

/-!
# Legendre and Gegenbauer polynomials

`gegenbauer m k t 1` is the `m`-th derivative of the Legendre polynomial of degree `m + k`, scaled
to be 1 at `t = 1`. We define it by its recurrence, and show that two integrals obey the same
recurrence. The first is its Fourier transform, a Bessel function, whose value at 0 gives
orthogonality. The second is Laplace's integral, which will give the behaviour of spherical
harmonics under rotations.

## Main statements

* `segmentFourier_legendre`: `∫ Pₗ(t) exp (i z t) dt = 2 iˡ jₗ(z)`.
* `integral_gegenbauer_mul`: orthogonality.
* `abs_legendre_le` and `norm_cbessel_le`: `|Pₗ| ≤ 1`, and hence `|jₗ(z)| ≤ exp |Im z|`.
-/

open MeasureTheory
open Complex (I)
open scoped Shortcuts Real

namespace Jellium.Math

/-- The Gegenbauer polynomial of degree `k`, made homogeneous in `z` and `√q`. -/
def gegenbauer {K : Type*} [Field K] (m : ℕ) : ℕ → K → K → K
  | 0, _, _ => 1
  | 1, z, _ => z
  | k + 2, z, q => ((2 * k + 2 * m + 3) * z * gegenbauer m (k + 1) z q -
    (k + 1) * q * gegenbauer m k z q) / (k + 2 * m + 2)

/-- The Legendre polynomial `Pₗ`. -/
noncomputable def legendre (l : ℕ) (t : ℝ) : ℝ := gegenbauer 0 l t 1

/-- The squared norm of a Gegenbauer polynomial for the weight `(1 - t²)ᵐ`. -/
noncomputable def gegenbauerNorm (m k : ℕ) : ℝ :=
  2 * (2 ^ m * m.factorial) ^ 2 * k.factorial / ((2 * k + 2 * m + 1) * (2 * m + k).factorial)

variable (m k l : ℕ)

theorem gegenbauerNorm_pos : 0 < gegenbauerNorm m k := by unfold gegenbauerNorm; /-> ⊢ 0 < 2 * (2 ^ m * ↑m.factorial) ^ 2 * ↑k.factorial / ((2 * ↑k + 2 * ↑m + 1) * ↑(2 * m + k).factorial) -/ positivity

theorem gegenbauer_smul (s : ℂ) (z q : ℝ) :
    gegenbauer m k (s * z) (s ^ 2 * q) = s ^ k * (gegenbauer m k z q : ℝ) := by
  induction k using Nat.twoStepInduction with
  --> h₀ : gegenbauer m k (s * ↑z) (s ^ 2 * ↑q) = s ^ k * ↑(gegenbauer m k z q)
  --> h₁ : gegenbauer m (k + 1) (s * ↑z) (s ^ 2 * ↑q) = s ^ (k + 1) * ↑(gegenbauer m (k + 1) z q)
  --> ⊢ gegenbauer m (k + 2) (s * ↑z) (s ^ 2 * ↑q) = s ^ (k + 2) * ↑(gegenbauer m (k + 2) z q)
  | more k h₀ h₁ => rw [gegenbauer, gegenbauer, h₀, h₁]; push_cast; /-> ⊢ ((2 * ↑k + 2 * ↑m + 3) * (s * ↑z) * (s ^ (k + 1) * ↑(gegenbauer m (k + 1) z q)) - (↑k + 1) * (s ^ 2 * ↑q) * (s ^ k * ↑(gegenbauer m k z q))) / (↑k + 2 * ↑m + 2) = s ^ (k + 2) * (((2 * ↑k + 2 * ↑m + 3) * ↑z * ↑(gegenbauer m (k + 1) z q) - (↑k + 1) * ↑q * ↑(gegenbauer m k z q)) / (↑k + 2 * ↑m + 2)) -/ ring
  | _ => simp [gegenbauer]

theorem ofReal_gegenbauer (z q : ℝ) : (gegenbauer m k z q : ℝ) = gegenbauer m k (z : ℂ) q := by
  simpa using (gegenbauer_smul m k 1 z q).symm

theorem gegenbauer_one : gegenbauer m k (1 : ℝ) 1 = 1 := by
  induction k using Nat.twoStepInduction with
  --> h₀ : gegenbauer m k 1 1 = 1;  h₁ : gegenbauer m (k + 1) 1 1 = 1  ⊢ gegenbauer m (k + 2) 1 1 = 1
  | more k h₀ h₁ => rw [gegenbauer, h₀, h₁]; /-> ⊢ ((2 * ↑k + 2 * ↑m + 3) * 1 * 1 - (↑k + 1) * 1 * 1) / (↑k + 2 * ↑m + 2) = 1 -/ field
  | _ => rfl

@[fun_prop]
theorem continuous_gegenbauer {X : Type*} [TopologicalSpace X] {z q : X → ℝ} (hz : Continuous z)
    (hq : Continuous q) : Continuous fun x => gegenbauer m k (z x) (q x) := by
  induction k using Nat.twoStepInduction <;> simp only [gegenbauer] <;> fun_prop

@[fun_prop]
theorem continuous_legendre : Continuous (legendre l) := by unfold legendre; /-> ⊢ Continuous fun t => gegenbauer 0 l t 1 -/ fun_prop

/-- The recurrence inside a Fourier transform. -/
theorem segmentFourier_recurrence {w : ℝ → ℝ} (hw : Continuous w) (z : ℂ) :
    (2 * k + 2 * m + 1 : ℝ) * segmentFourier (fun t => t * (w t * gegenbauer m k t 1)) z =
      (k + 2 * m + 1 : ℝ) * segmentFourier (fun t => w t * gegenbauer m (k + 1) t 1) z +
        (k : ℝ) * segmentFourier (fun t => w t * gegenbauer m (k - 1) t 1) z := by
  simp only [← segmentFourier_const_mul]
  --> ⊢ segmentFourier (fun t => (2 * ↑k + 2 * ↑m + 1) * (t * (w t * gegenbauer m k t 1))) z = segmentFourier (fun t => (↑k + 2 * ↑m + 1) * (w t * gegenbauer m (k + 1) t 1)) z + segmentFourier (fun t => ↑k * (w t * gegenbauer m (k - 1) t 1)) z
  rw [← segmentFourier_add z (by fun_prop) (by fun_prop)]
  --> ⊢ … = segmentFourier (fun t => … + …) z
  refine congrArg (segmentFourier · z) (funext fun t => ?_)
  --> t : ℝ
  --> ⊢ (2 * ↑k + 2 * ↑m + 1) * (t * (w t * gegenbauer m k t 1)) = (↑k + 2 * ↑m + 1) * (w t * gegenbauer m (k + 1) t 1) + ↑k * (w t * gegenbauer m (k - 1) t 1)
  cases k <;> push_cast [gegenbauer] <;> field

/-- **Gegenbauer's integral**: the Fourier transform of his polynomial times its weight is a Bessel
function. -/
theorem segmentFourier_gegenbauer (z : ℂ) :
    segmentFourier (fun t => (1 - t ^ 2) ^ m * gegenbauer m k t 1) z =
      2 ^ (m + 1) * m.factorial * ((z * I) ^ k * cbesselRed (m + k) z) := by
  induction k using Nat.twoStepInduction generalizing z with
  --> ⊢ segmentFourier (fun t => (1 - t ^ 2) ^ m * gegenbauer m 0 t 1) z = 2 ^ (m + 1) * ↑m.factorial * ((z * I) ^ 0 * cbesselRed (m + 0) z)
  | zero => simpa [gegenbauer] using segmentFourier_pow m z
  --> ⊢ segmentFourier (fun t => (1 - t ^ 2) ^ m * gegenbauer m 1 t 1) z = 2 ^ (m + 1) * ↑m.factorial * ((z * I) ^ 1 * cbesselRed (m + 1) z)
  | one => simpa only [gegenbauer, pow_one, mul_comm] using segmentFourier_mul_pow m z
  | more k h₀ h₁ =>
    -- The factor `t` in the recurrence becomes a derivative, which Rayleigh's formula gives.
    --> h₀ : ∀ (z : ℂ), segmentFourier (fun t => (1 - t ^ 2) ^ m * gegenbauer m k t 1) z = 2 ^ (m + 1) * ↑m.factorial * ((z * I) ^ k * cbesselRed (m + k) z)
    --> h₁ : ∀ (z : ℂ), segmentFourier (fun t => (1 - t ^ 2) ^ m * gegenbauer m (k + 1) t 1) z = 2 ^ (m + 1) * ↑m.factorial * ((z * I) ^ (k + 1) * cbesselRed (m + (k + 1)) z)
    --> ⊢ segmentFourier (fun t => (1 - t ^ 2) ^ m * gegenbauer m (k + 2) t 1) z = 2 ^ (m + 1) * ↑m.factorial * ((z * I) ^ (k + 2) * cbesselRed (m + (k + 2)) z)
    have hd :=
      ((((hasDerivAt_mul_const I).fun_pow _).fun_mul (hasDerivAt_cbesselRed _ z)).const_mul _
        |>.congr_of_eventuallyEq (.of_forall h₁)).unique (hasDerivAt_segmentFourier z (by fun_prop))
    --> hd : 2 ^ (m + 1) * ↑m.factorial * (↑(k + 1) * (z * I) ^ (k + 1 - 1) * I * cbesselRed (m + (k + 1)) z + (z * I) ^ (k + 1) * (-z * cbesselRed (m + (k + 1) + 1) z)) = I * segmentFourier (fun t => t * ((1 - t ^ 2) ^ m * gegenbauer m (k + 1) t 1)) z
    have h := segmentFourier_recurrence m (k + 1) (w := fun t => (1 - t ^ 2) ^ m) (by fun_prop) z
    --> h : ↑(2 * ↑(k + 1) + 2 * ↑m + 1) * segmentFourier (fun t => t * ((1 - t ^ 2) ^ m * gegenbauer m (k + 1) t 1)) z = ↑(↑(k + 1) + 2 * ↑m + 1) * segmentFourier (fun t => (1 - t ^ 2) ^ m * gegenbauer m (k + 1 + 1) t 1) z + ↑↑(k + 1) * segmentFourier (fun t => (1 - t ^ 2) ^ m * gegenbauer m (k + 1 - 1) t 1) z
    rw [Nat.add_sub_cancel, h₀, cbesselRed_recurrence] at h
    --> h : … = … + ↑↑(k + 1) * (2 ^ (m + 1) * ↑m.factorial * ((z * I) ^ k * ((2 * ↑(m + k) + 3) * cbesselRed (m + k + 1) z - z ^ 2 * cbesselRed (m + k + 2) z)))
    apply mul_left_cancel₀ (mul_ne_zero Complex.I_ne_zero (k + 2 * m + 1).cast_add_one_ne_zero)
    --> ⊢ I * (↑(k + 2 * m + 1) + 1) * … = I * (↑(k + 2 * m + 1) + 1) * (2 ^ (m + 1) * ↑m.factorial * …)
    push_cast [← add_assoc] at h hd ⊢
    --> h : (2 * (↑k + 1) + 2 * ↑m + 1) * … = (↑k + 1 + 2 * ↑m + 1) * … + (↑k + 1) * (2 ^ (m + 1) * ↑m.factorial * ((z * I) ^ k * ((2 * (↑m + ↑k) + 3) * cbesselRed (m + k + 1) z - z ^ 2 * cbesselRed (m + k + 2) z)))
    --> hd : 2 ^ (m + 1) * ↑m.factorial * ((↑k + 1) * (z * I) ^ k * I * cbesselRed (m + k + 1) z + (z * I) ^ (k + 1) * (-z * cbesselRed (m + k + 1 + 1) z)) = …
    --> ⊢ I * (↑k + 2 * ↑m + 1 + 1) * … = I * (↑k + 2 * ↑m + 1 + 1) * (2 ^ (m + 1) * ↑m.factorial * ((z * I) ^ (k + 2) * cbesselRed (m + k + 2) z))
    linear_combination -I * h - (2 * k + 2 * m + 3) * hd -
      2 ^ (m + 1) * m.factorial * (k + 2 * m + 2) *
        I * (z * I) ^ k * z ^ 2 * cbesselRed (m + k + 2) z * Complex.I_sq

/-- The Fourier transform of `Pₗ` is a spherical Bessel function. -/
theorem segmentFourier_legendre (z : ℂ) :
    segmentFourier (legendre l) z = 2 * I ^ l * cbessel l z := by
  have h := segmentFourier_gegenbauer 0 l z
  --> h : segmentFourier (fun t => (1 - t ^ 2) ^ 0 * gegenbauer 0 l t 1) z = 2 ^ (0 + 1) * ↑(Nat.factorial 0) * ((z * I) ^ l * cbesselRed (0 + l) z)
  simp only [pow_zero, one_mul, zero_add, Nat.factorial_zero] at h
  --> h : segmentFourier (fun t => gegenbauer 0 l t 1) z = 2 ^ 1 * ↑1 * ((z * I) ^ l * cbesselRed l z)
  exact h.trans (by rw [cbessel]; /-> ⊢ 2 ^ 1 * ↑1 * ((z * I) ^ l * cbesselRed l z) = 2 * I ^ l * (z ^ l * cbesselRed l z) -/ ring)

/-- **Orthogonality**, from the recurrence and from orthogonality to the constants. -/
theorem integral_gegenbauer_mul (j : ℕ) :
    ∫ t in -1..1, (1 - t ^ 2) ^ m * gegenbauer m j t 1 * gegenbauer m k t 1 =
      if j = k then gegenbauerNorm m k else 0 := by
  obtain ⟨S, hS⟩ : ∃ S : ℕ → ℕ → ℝ, ∀ j k,
      ∫ t in -1..1, (1 - t ^ 2) ^ m * gegenbauer m j t 1 * gegenbauer m k t 1 = S j k :=
    ⟨_, fun _ _ => rfl⟩
  have symm (j k) : S j k = S k j := by simp only [← hS, mul_right_comm]
  have h (j k) := segmentFourier_recurrence m k (w := fun t => (1 - t ^ 2) ^ m * gegenbauer m j t 1)
    (by fun_prop) 0
  --> h : ∀ (j k : ℕ), ↑(2 * ↑k + 2 * ↑m + 1) * segmentFourier (fun t => t * ((1 - t ^ 2) ^ m * gegenbauer m j t 1 * gegenbauer m k t 1)) 0 = ↑(↑k + 2 * ↑m + 1) * segmentFourier (fun t => (1 - t ^ 2) ^ m * gegenbauer m j t 1 * gegenbauer m (k + 1) t 1) 0 + ↑↑k * segmentFourier (fun t => (1 - t ^ 2) ^ m * gegenbauer m j t 1 * gegenbauer m (k - 1) t 1) 0
  simp only [segmentFourier_zero, hS, ← Complex.ofReal_mul, ← Complex.ofReal_add,
    Complex.ofReal_inj] at h
  -- A factor `t` can be absorbed by the recurrence of either polynomial.
  --> h : ∀ (j k : ℕ), (2 * ↑k + 2 * ↑m + 1) * ∫ (t : ℝ) in -1..1, … = (↑k + 2 * ↑m + 1) * S j (k + 1) + ↑k * S j (k - 1)
  have step (j k : ℕ) : (2 * k + 2 * m + 1) * ((j + 2 * m + 1) * S k (j + 1) + j * S k (j - 1)) =
      (2 * j + 2 * m + 1) * ((k + 2 * m + 1) * S (k + 1) j + k * S (k - 1) j) := by
    rw [← symm j, ← symm j, ← h, ← h, mul_left_comm]
    --> ⊢ (2 * ↑j + 2 * ↑m + 1) * ((2 * ↑k + 2 * ↑m + 1) * ∫ (t : ℝ) in -1..1, t * ((1 - t ^ 2) ^ m * gegenbauer m k t 1 * gegenbauer m j t 1)) = (2 * ↑j + 2 * ↑m + 1) * ((2 * ↑k + 2 * ↑m + 1) * ∫ (t : ℝ) in -1..1, t * ((1 - t ^ 2) ^ m * gegenbauer m j t 1 * gegenbauer m k t 1))
    simp only [mul_right_comm _ (gegenbauer m k _ _)]
  have off (j) : ∀ k > j, S k j = 0 := by
    induction j using Nat.case_strong_induction_on with
    | hz =>
      --> ⊢ ∀ k > 0, S k 0 = 0
      intro k hk
      --> hk : k > 0
      simpa [segmentFourier_zero, ← hS, gegenbauer, hk.ne'] using segmentFourier_gegenbauer m k 0
    | hi j ih =>
      --> ih : ∀ m ≤ j, ∀ k > m, S k m = 0  ⊢ ∀ k > j + 1, S k (j + 1) = 0
      intro k hk
      --> hk : k > j + 1
      simpa (disch := first | omega | positivity) only [ih, mul_zero, add_zero,
        mul_eq_zero_iff_left] using step j k
  -- On the diagonal, the same relation gives each norm from the previous one.
  rw [hS]
  --> ⊢ S j k = if j = k then gegenbauerNorm m k else 0
  split_ifs with hjk
  --> hjk : j = k  ⊢ S j k = gegenbauerNorm m k
  · subst hjk
    --> ⊢ S j j = gegenbauerNorm m j
    induction j with
    | zero =>
      --> ⊢ S 0 0 = gegenbauerNorm m 0
      simp only [← hS, gegenbauer, mul_one, integral_one_sub_sq_pow, gegenbauerNorm, besselLead]
      --> ⊢ 2 ^ (m + 1) * ↑m.factorial * (2 ^ m * ↑m.factorial / ↑(2 * m + 1).factorial) = 2 * (2 ^ m * ↑m.factorial) ^ 2 * ↑(Nat.factorial 0) / ((2 * ↑0 + 2 * ↑m + 1) * ↑(2 * m + 0).factorial)
      push_cast [Nat.factorial, add_zero]
      --> ⊢ 2 ^ (m + 1) * ↑m.factorial * (2 ^ m * ↑m.factorial / ((2 * ↑m + 1) * ↑(2 * m).factorial)) = 2 * (2 ^ m * ↑m.factorial) ^ 2 * 1 / ((2 * 0 + 2 * ↑m + 1) * ↑(2 * m).factorial)
      field
    | succ j ih =>
      --> ih : S j j = gegenbauerNorm m j  ⊢ S (j + 1) (j + 1) = gegenbauerNorm m (j + 1)
      have h := step j (j + 1)
      --> h : (2 * ↑(j + 1) + 2 * ↑m + 1) * ((↑j + 2 * ↑m + 1) * S (j + 1) (j + 1) + ↑j * S (j + 1) (j - 1)) = (2 * ↑j + 2 * ↑m + 1) * ((↑(j + 1) + 2 * ↑m + 1) * S (j + 1 + 1) j + ↑(j + 1) * S (j + 1 - 1) j)
      rw [off (j - 1) _ (by omega), off j _ (by omega), Nat.add_sub_cancel, ih, mul_zero, add_zero,
        ← mul_assoc, mul_comm, ← eq_div_iff (by positivity)] at h
      --> h : S (j + 1) (j + 1) = (2 * ↑j + 2 * ↑m + 1) * ((↑(j + 1) + 2 * ↑m + 1) * 0 + ↑(j + 1) * gegenbauerNorm m j) / ((2 * ↑(j + 1) + 2 * ↑m + 1) * (↑j + 2 * ↑m + 1))
      push_cast [h, gegenbauerNorm, ← add_assoc, Nat.factorial_succ]
      --> ⊢ (2 * ↑j + 2 * ↑m + 1) * ((↑j + 1 + 2 * ↑m + 1) * 0 + (↑j + 1) * (2 * (2 ^ m * ↑m.factorial) ^ 2 * ↑j.factorial / ((2 * ↑j + 2 * ↑m + 1) * ↑(2 * m + j).factorial))) / ((2 * (↑j + 1) + 2 * ↑m + 1) * (↑j + 2 * ↑m + 1)) = 2 * (2 ^ m * ↑m.factorial) ^ 2 * ((↑j + 1) * ↑j.factorial) / ((2 * (↑j + 1) + 2 * ↑m + 1) * ((2 * ↑m + ↑j + 1) * ↑(2 * m + j).factorial))
      field
  --> hjk : ¬j = k  ⊢ S j k = 0
  · exact (Nat.lt_or_gt_of_ne hjk).elim (fun h => (symm j k).trans (off _ _ h)) (off _ _)

theorem integral_legendre_mul :
    ∫ t in -1..1, legendre k t * legendre l t = if k = l then 2 / (2 * l + 1 : ℝ) else 0 := by
  simpa [legendre, gegenbauerNorm, mul_div_mul_right, l.factorial_ne_zero] using
    integral_gegenbauer_mul 0 l k

/-! ### Laplace's integral -/

theorem integral_exp_int_mul (m : ℤ) :
    ∫ α in -π..π, Complex.exp (m * I * α) = if m = 0 then (2 * π : ℂ) else 0 := by
  split_ifs with h
  --> h : m = 0  ⊢ ∫ (α : ℝ) in -π..π, Complex.exp (↑m * I * ↑α) = 2 * ↑π
  · simp [h, two_mul]
  --> h : ¬m = 0  ⊢ ∫ (α : ℝ) in -π..π, Complex.exp (↑m * I * ↑α) = 0
  · rw [integral_exp_mul_complex (by simpa), div_eq_zero_iff, sub_eq_zero]
    --> ⊢ Complex.exp (↑m * I * ↑π) = Complex.exp (↑m * I * ↑(-π)) ∨ ↑m * I = 0
    exact .inl (Complex.exp_eq_exp_iff_exists_int.2 ⟨m, by push_cast; /-> ⊢ ↑m * I * ↑π = ↑m * I * -↑π + ↑m * (2 * ↑π * I) -/ ring⟩)

/-- A Fourier coefficient of the `l`-th power of `z + a eⁱᵅ + b e⁻ⁱᵅ`. -/
noncomputable def laplaceIntegral (z a b : ℂ) (l : ℕ) (m : ℤ) : ℂ :=
  ∫ α in -π..π,
    Complex.exp (-m * I * α) * (z + a * Complex.exp (I * α) + b * Complex.exp (-I * α)) ^ l

variable (z a b : ℂ)

private theorem integral_comb {f g h : ℝ → ℂ} (hf : Continuous f) (hg : Continuous g)
    (hh : Continuous h) :
    z * (∫ α in -π..π, f α) + a * (∫ α in -π..π, g α) + b * (∫ α in -π..π, h α) =
      ∫ α in -π..π, (z * f α + a * g α + b * h α) := by
  simp (disch := exact Continuous.intervalIntegrable (by fun_prop) _ _) only
    [intervalIntegral.integral_add, intervalIntegral.integral_const_mul]

theorem laplaceIntegral_succ (m : ℤ) :
    laplaceIntegral z a b (l + 1) m =
      z * laplaceIntegral z a b l m +
        a * laplaceIntegral z a b l (m - 1) + b * laplaceIntegral z a b l (m + 1) := by
  unfold laplaceIntegral
  rw [integral_comb _ _ _ (by fun_prop) (by fun_prop) (by fun_prop)]
  refine intervalIntegral.integral_congr fun α _ => ?_
  --> α : ℝ;  x✝ : α ∈ Set.uIcc (-π) π
  --> ⊢ Complex.exp (-↑m * I * ↑α) * (z + a * Complex.exp (I * ↑α) + b * Complex.exp (-I * ↑α)) ^ (l + 1) = z * (Complex.exp (-↑m * I * ↑α) * (z + a * Complex.exp (I * ↑α) + b * Complex.exp (-I * ↑α)) ^ l) + a * (Complex.exp (-↑(m - 1) * I * ↑α) * (z + a * Complex.exp (I * ↑α) + b * Complex.exp (-I * ↑α)) ^ l) + b * (Complex.exp (-↑(m + 1) * I * ↑α) * (z + a * Complex.exp (I * ↑α) + b * Complex.exp (-I * ↑α)) ^ l)
  push_cast [sub_eq_add_neg, neg_add, neg_neg, add_mul, Complex.exp_add, one_mul, neg_one_mul]
  --> ⊢ … = … + a * (Complex.exp (-↑m * I * ↑α) * Complex.exp (I * ↑α) * …) + b * (Complex.exp (-↑m * I * ↑α) * Complex.exp (-I * ↑α) * …)
  ring

theorem laplaceIntegral_zero (m : ℤ) :
    laplaceIntegral z a b 0 m = if m = 0 then (2 * π : ℂ) else 0 := by
  simpa [laplaceIntegral] using integral_exp_int_mul (-m)

/-- The chain rule for the derivative in the angle. -/
theorem mul_laplaceIntegral_succ (m : ℤ) :
    m * laplaceIntegral z a b (l + 1) m =
      (l + 1) * (a * laplaceIntegral z a b l (m - 1) - b * laplaceIntegral z a b l (m + 1)) := by
  induction l generalizing m with
  | zero =>
    --> ⊢ ↑m * laplaceIntegral z a b (0 + 1) m = (↑0 + 1) * (a * laplaceIntegral z a b 0 (m - 1) - b * laplaceIntegral z a b 0 (m + 1))
    have h (m : ℤ) : m * laplaceIntegral z a b 0 m = 0 := by simp [laplaceIntegral_zero]
    rw [laplaceIntegral_succ]
    --> ⊢ ↑m * (z * laplaceIntegral z a b 0 m + a * laplaceIntegral z a b 0 (m - 1) + b * laplaceIntegral z a b 0 (m + 1)) = …
    linear_combination (norm := (push_cast; ring)) z * h m + a * h (m - 1) + b * h (m + 1)
  | succ l ih =>
    --> ih : ∀ (m : ℤ), ↑m * laplaceIntegral z a b (l + 1) m = (↑l + 1) * (a * laplaceIntegral z a b l (m - 1) - b * laplaceIntegral z a b l (m + 1))
    --> ⊢ ↑m * laplaceIntegral z a b (l + 1 + 1) m = (↑(l + 1) + 1) * (a * laplaceIntegral z a b (l + 1) (m - 1) - b * laplaceIntegral z a b (l + 1) (m + 1))
    linear_combination (norm := skip) z * ih m + a * ih (m - 1) + b * ih (m + 1)
    push_cast [laplaceIntegral_succ, sub_add_cancel, add_sub_cancel_right]
    ring

theorem laplaceIntegral_eq_zero {m : ℤ} (h : l < m) : laplaceIntegral z a b l m = 0 := by
  induction l generalizing m with
  --> h : ↑0 < m  ⊢ laplaceIntegral z a b 0 m = 0
  | zero => rw [laplaceIntegral_zero, ite_eq_right (by omega)]
  --> ih : ∀ {m : ℤ}, ↑l < m → laplaceIntegral z a b l m = 0;  h : ↑(l + 1) < m
  --> ⊢ laplaceIntegral z a b (l + 1) m = 0
  | succ l ih => simp (disch := omega) only [laplaceIntegral_succ, ih, mul_zero, add_zero]

/-- **Laplace's integral**: each Fourier coefficient of a power of `z + a eⁱᵅ + b e⁻ⁱᵅ` is a
Gegenbauer polynomial. -/
theorem laplaceIntegral_eq :
    laplaceIntegral z a b (m + k) m =
      2 * π * (m + k).choose k * a ^ m * gegenbauer m k z (z ^ 2 - 4 * a * b) := by
  have base (m : ℕ) : laplaceIntegral z a b m m = 2 * π * a ^ m := by
    induction m with
    --> ⊢ laplaceIntegral z a b 0 ↑0 = 2 * ↑π * a ^ 0
    | zero => simp [laplaceIntegral_zero]
    | succ m ih =>
      --> ih : laplaceIntegral z a b m ↑m = 2 * ↑π * a ^ m
      --> ⊢ laplaceIntegral z a b (m + 1) ↑(m + 1) = 2 * ↑π * a ^ (m + 1)
      simp (disch := omega) only [laplaceIntegral_succ, laplaceIntegral_eq_zero, Nat.cast_succ,
        add_sub_cancel_right, ih]
      --> ⊢ z * 0 + a * (2 * ↑π * a ^ m) + b * 0 = 2 * ↑π * a ^ (m + 1)
      ring
  -- Both sides agree for `k = 0` and 1, and obey the same recurrence in the degree.
  have hd (l) := mul_laplaceIntegral_succ l z a b
  --> hd : ∀ (l : ℕ) (m : ℤ), ↑m * laplaceIntegral z a b (l + 1) m = (↑l + 1) * (a * laplaceIntegral z a b l (m - 1) - b * laplaceIntegral z a b l (m + 1))
  induction k using Nat.twoStepInduction with
  --> ⊢ laplaceIntegral z a b (m + 0) ↑m = 2 * ↑π * ↑((m + 0).choose 0) * a ^ m * gegenbauer m 0 z (z ^ 2 - 4 * a * b)
  | zero => simp [base, gegenbauer]
  | one =>
    --> ⊢ laplaceIntegral z a b (m + 1) ↑m = 2 * ↑π * ↑((m + 1).choose 1) * a ^ m * gegenbauer m 1 z (z ^ 2 - 4 * a * b)
    push_cast [gegenbauer, Nat.choose_one_right]
    --> ⊢ laplaceIntegral z a b (m + 1) ↑m = 2 * ↑π * (↑m + 1) * a ^ m * z
    linear_combination (m + 1) * (laplaceIntegral_succ m z a b m + z * base m +
      2 * b * laplaceIntegral_eq_zero m z a b (lt_add_one _)) - hd m m
  | more k h₀ h₁ =>
    --> h₀ : laplaceIntegral z a b (m + k) ↑m = 2 * ↑π * ↑((m + k).choose k) * a ^ m * gegenbauer m k z (z ^ 2 - 4 * a * b)
    --> h₁ : laplaceIntegral z a b (m + (k + 1)) ↑m = 2 * ↑π * ↑((m + (k + 1)).choose (k + 1)) * a ^ m * gegenbauer m (k + 1) z (z ^ 2 - 4 * a * b)
    --> ⊢ laplaceIntegral z a b (m + (k + 2)) ↑m = 2 * ↑π * ↑((m + (k + 2)).choose (k + 2)) * a ^ m * gegenbauer m (k + 2) z (z ^ 2 - 4 * a * b)
    have hrec (l : ℕ) : ((l + 2) ^ 2 - m ^ 2) * laplaceIntegral z a b (l + 2) m =
        (l + 2) * ((2 * l + 3) * z * laplaceIntegral z a b (l + 1) m -
          (l + 1) * (z ^ 2 - 4 * a * b) * laplaceIntegral z a b l m) := by
      linear_combination (norm := skip) -m * hd (l + 1) m -
        (l + 2) * (a * hd l (m - 1) - b * hd l (m + 1))
      push_cast [laplaceIntegral_succ, sub_add_cancel, add_sub_cancel_right]
      ring
    -- The binomial coefficient turns this recurrence into Gegenbauer's.
    have hc (k) := congrArg (Nat.cast (R := ℂ)) (Nat.add_one_mul_choose_eq (m + k) k)
    --> hc : ∀ (k : ℕ), ↑((m + k + 1) * (m + k).choose k) = ↑((m + k + 1).choose (k + 1) * (k + 1))
    specialize hrec (m + k)
    --> hrec : ((↑(m + k) + 2) ^ 2 - ↑m ^ 2) * laplaceIntegral z a b (m + k + 2) ↑m = (↑(m + k) + 2) * ((2 * ↑(m + k) + 3) * z * laplaceIntegral z a b (m + k + 1) ↑m - (↑(m + k) + 1) * (z ^ 2 - 4 * a * b) * laplaceIntegral z a b (m + k) ↑m)
    have hc₁ := hc (k + 1)
    --> hc₁ : ↑((m + (k + 1) + 1) * (m + (k + 1)).choose (k + 1)) = ↑((m + (k + 1) + 1).choose (k + 1 + 1) * (k + 1 + 1))
    rw [gegenbauer, ← mul_div_assoc, eq_div_iff (by norm_cast)]
    --> ⊢ … * (↑k + 2 * ↑m + 2) = … * ((2 * ↑k + 2 * ↑m + 3) * z * gegenbauer m (k + 1) z (z ^ 2 - 4 * a * b) - (↑k + 1) * (z ^ 2 - 4 * a * b) * gegenbauer m k z (z ^ 2 - 4 * a * b))
    apply mul_left_cancel₀ (k + 1).cast_add_one_ne_zero
    --> ⊢ (↑(k + 1) + 1) * (… * (↑k + 2 * ↑m + 2)) = (↑(k + 1) + 1) * (… * …)
    rw [h₀, add_assoc m k 1, h₁] at hrec
    --> hrec : … = (↑(m + k) + 2) * ((2 * ↑(m + k) + 3) * z * (2 * ↑π * ↑((m + (k + 1)).choose (k + 1)) * a ^ m * gegenbauer m (k + 1) z (z ^ 2 - 4 * a * b)) - … * (2 * ↑π * ↑((m + k).choose k) * a ^ m * gegenbauer m k z (z ^ 2 - 4 * a * b)))
    generalize z ^ 2 - 4 * a * b = q at hrec ⊢
    --> q : ℂ
    --> hrec : … = (↑(m + k) + 2) * ((2 * ↑(m + k) + 3) * z * (… * gegenbauer m (k + 1) z q) - (↑(m + k) + 1) * q * (… * gegenbauer m k z q))
    --> ⊢ … = (↑(k + 1) + 1) * (… * ((2 * ↑k + 2 * ↑m + 3) * z * gegenbauer m (k + 1) z q - (↑k + 1) * q * gegenbauer m k z q))
    push_cast [← add_assoc] at hc hc₁ hrec ⊢
    --> hc : ∀ (k : ℕ), (↑m + ↑k + 1) * ↑((m + k).choose k) = ↑((m + k + 1).choose (k + 1)) * (↑k + 1)
    --> hc₁ : (↑m + ↑k + 1 + 1) * ↑((m + k + 1).choose (k + 1)) = ↑((m + k + 1 + 1).choose (k + 1 + 1)) * (↑k + 1 + 1)
    --> hrec : ((↑m + ↑k + 2) ^ 2 - ↑m ^ 2) * … = (↑m + ↑k + 2) * ((2 * (↑m + ↑k) + 3) * z * (2 * ↑π * ↑((m + k + 1).choose (k + 1)) * a ^ m * gegenbauer m (k + 1) z q) - (↑m + ↑k + 1) * q * …)
    --> ⊢ (↑k + 1 + 1) * (laplaceIntegral z a b (m + k + 2) ↑m * (↑k + 2 * ↑m + 2)) = (↑k + 1 + 1) * (2 * ↑π * ↑((m + k + 2).choose (k + 2)) * a ^ m * …)
    linear_combination hrec +
      2 * π * a ^ m * (((2 * k + 2 * m + 3) * z * gegenbauer m (k + 1) z q -
          (k + 1) * q * gegenbauer m k z q) * hc₁ -
        (m + k + 2) * q * gegenbauer m k z q * hc k)

/-- Laplace's integral in terms of the cosine and the sine. -/
theorem integral_cos_sin_pow (x y : ℂ) :
    ∫ α in -π..π, Complex.exp (-m * I * α) * (z + x * Real.cos α + y * Real.sin α) ^ (m + k) =
      2 * π * (m + k).choose k * ((x - y * I) / 2) ^ m *
        gegenbauer m k z (z ^ 2 - x ^ 2 - y ^ 2) := by
  refine .trans (intervalIntegral.integral_congr fun α _ => ?_)
    ((laplaceIntegral_eq m k z ((x - y * I) / 2) ((x + y * I) / 2)).trans
      (congrArg _ (congrArg _ (by linear_combination y ^ 2 * Complex.I_sq))))
  --> α : ℝ;  x✝ : α ∈ Set.uIcc (-π) π
  --> ⊢ … = Complex.exp (-↑↑m * I * ↑α) * (z + (x - y * I) / 2 * Complex.exp (I * ↑α) + (x + y * I) / 2 * Complex.exp (-I * ↑α)) ^ (m + k)
  push_cast [Complex.cos, Complex.sin]
  --> ⊢ Complex.exp (-↑m * I * ↑α) * (z + x * ((Complex.exp (↑α * I) + Complex.exp (-↑α * I)) / 2) + y * ((Complex.exp (-↑α * I) - Complex.exp (↑α * I)) * I / 2)) ^ (m + k) = Complex.exp (-↑m * I * ↑α) * …
  ring_nf

/-- Legendre polynomials are bounded by 1 on `[-1, 1]`. -/
theorem abs_legendre_le {t : ℝ} (ht : t ^ 2 ≤ 1) : |legendre l t| ≤ 1 := by
  obtain ⟨s, hs⟩ : ∃ s, s ^ 2 = 1 - t ^ 2 := ⟨_, Real.sq_sqrt (sub_nonneg.2 ht)⟩
  -- `Pₗ(t)` is the mean of `(t + i s cos α) ^ l`, whose base lies in the unit disc.
  have h := (congrArg norm (integral_cos_sin_pow 0 l t (s * I) 0)).ge.trans <|
    intervalIntegral.norm_integral_le_of_norm_le_const (C := 1) fun α _ => by
      --> α : ℝ;  x✝ : α ∈ Set.uIoc (-π) π
      --> ⊢ ‖Complex.exp (-↑0 * I * ↑α) * (↑t + ↑s * I * ↑(Real.cos α) + 0 * ↑(Real.sin α)) ^ (0 + l)‖ ≤ 1
      rw [zero_mul, add_zero, mul_right_comm (s : ℂ), ← Complex.ofReal_mul, norm_mul, norm_pow,
        Complex.norm_add_mul_I]
      --> ⊢ ‖Complex.exp (-↑0 * I * ↑α)‖ * √(t ^ 2 + (s * Real.cos α) ^ 2) ^ (0 + l) ≤ 1
      exact (mul_le_of_le_one_left (by positivity) (by simp)).trans (pow_le_one₀
        (Real.sqrt_nonneg _) (Real.sqrt_le_one.2 (by nlinarith [Real.cos_sq_le_one α])))
  --> h : ‖2 * ↑π * ↑((0 + l).choose l) * ((↑s * I - 0 * I) / 2) ^ 0 * gegenbauer 0 l (↑t) (↑t ^ 2 - (↑s * I) ^ 2 - 0 ^ 2)‖ ≤ 1 * |π - -π|
  rw [show (t ^ 2 - (s * I) ^ 2 - 0 ^ 2 : ℂ) = (1 : ℝ) by simp [mul_pow, ← Complex.ofReal_pow, hs],
    ← ofReal_gegenbauer] at h
  --> h : ‖2 * ↑π * ↑((0 + l).choose l) * ((↑s * I - 0 * I) / 2) ^ 0 * ↑(gegenbauer 0 l t 1)‖ ≤ 1 * |π - -π|
  simpa [← two_mul, legendre, Real.pi_pos] using h

/-- A bound on `jₗ` that does not depend on `l`. -/
theorem norm_cbessel_le : ‖cbessel l z‖ ≤ Real.exp |z.im| := by
  simpa [segmentFourier_legendre, one_add_one_eq_two] using
    norm_segmentFourier_le z continuous_const
      fun t ht => abs_legendre_le l (t := t) (by nlinarith [ht.1, ht.2])

section

variable {c : ℝ}

open Polynomial in
/-- The Gegenbauer functions are polynomials. -/
theorem exists_gegenbauer_polynomial (m : ℕ) :
    ∀ k, ∃ p : ℝ[X], p.natDegree ≤ k ∧ ∀ c, p.eval c = gegenbauer m k c 1
  | 0 => ⟨1, by simp [gegenbauer]⟩
  | 1 => ⟨X, by simp [gegenbauer]⟩
  | k + 2 => by
    --> ⊢ ∃ p, p.natDegree ≤ k + 2 ∧ ∀ (c : ℝ), eval c p = gegenbauer m (k + 2) c 1
    obtain ⟨p, hp, ep⟩ := exists_gegenbauer_polynomial m (k + 1)
    --> p : ℝ[X];  hp : p.natDegree ≤ k + 1;  ep : ∀ (c : ℝ), eval c p = gegenbauer m (k + 1) c 1
    obtain ⟨q, hq, eq⟩ := exists_gegenbauer_polynomial m k
    --> q : ℝ[X];  hq : q.natDegree ≤ k;  eq : ∀ (c : ℝ), eval c q = gegenbauer m k c 1
    refine ⟨(k + 2 * m + 2 : ℝ)⁻¹ • ((2 * k + 2 * m + 3 : ℝ) • (p * X) - (k + 1 : ℝ) • q), ?_,
      fun c => ?_⟩
    --> ⊢ ((↑k + 2 * ↑m + 2)⁻¹ • ((2 * ↑k + 2 * ↑m + 3) • (p * X) - (↑k + 1) • q)).natDegree ≤ k + 2
    · grw [natDegree_smul_le, natDegree_sub_le, natDegree_smul_le, natDegree_smul_le,
        natDegree_mul_le, natDegree_X]
      --> ⊢ max (p.natDegree + 1) q.natDegree ≤ k + 2
      omega
    --> c : ℝ
    --> ⊢ eval c ((↑k + 2 * ↑m + 2)⁻¹ • ((2 * ↑k + 2 * ↑m + 3) • (p * X) - (↑k + 1) • q)) = gegenbauer m (k + 2) c 1
    · simp only [eval_smul, eval_sub, eval_mul, eval_X, ep, eq, gegenbauer, smul_eq_mul]
      --> ⊢ (↑k + 2 * ↑m + 2)⁻¹ * ((2 * ↑k + 2 * ↑m + 3) * (gegenbauer m (k + 1) c 1 * c) - (↑k + 1) * gegenbauer m k c 1) = ((2 * ↑k + 2 * ↑m + 3) * c * gegenbauer m (k + 1) c 1 - (↑k + 1) * 1 * gegenbauer m k c 1) / (↑k + 2 * ↑m + 2)
      ring

end

end Jellium.Math

end Jellium.Math.Special.Legendre

section Jellium.Math.Special.Harmonics

/-!
# Spherical harmonics

By Laplace's integral, a solid harmonic is an average of powers `(ζ · x)ˡ` with `ζ · ζ = 0`. The
same integral shows that the mean of such a power over a circle about any axis is `Pₗ` times its
value on the axis. This is the Funk-Hecke formula, from which the rest follows.

So we need neither differential equations nor the representations of the rotation group.

## Main statements

* `integral_conj_solidY_mul`: the `Yₗₘ` are orthonormal.
* `integral_mul_solidY`: they are eigenfunctions of every kernel `f (n · ω)`.
* `integral_exp_mul_solidY`: the partial waves of a plane wave.
* `sum_conj_solidY_mul`: the addition theorem.
-/

open MeasureTheory Set
open Complex (I)
open scoped Shortcuts Real RealInnerProductSpace ComplexConjugate

namespace Jellium.Math

/-- The associated Legendre function, normalised on `[-1, 1]`, without the sign `(-1)ᵐ`. -/
noncomputable def assocLegendre (l m : ℕ) (t : ℝ) : ℝ :=
  √(1 - t ^ 2) ^ m * gegenbauer m (l - m) t 1 / √(gegenbauerNorm m (l - m))

/-- The solid harmonic `rˡ Yₗₘ`, a polynomial. On the unit sphere it is `Yₗₘ`. -/
noncomputable def solidY (l : ℕ) (m : ℤ) (x : Space) : ℂ :=
  (x 0 + (if 0 ≤ m then 1 else -1 : ℝ) * x 1 * I) ^ m.natAbs *
    (gegenbauer m.natAbs (l - m.natAbs) (x 2) (‖x‖ ^ 2) : ℝ) /
    (√(gegenbauerNorm m.natAbs (l - m.natAbs)) * √(2 * π) : ℝ)

variable {l l' : ℕ} {m m' : ℤ} {f : ℝ → ℂ} {n : Space}

@[fun_prop]
theorem continuous_solidY : Continuous (solidY l m) := by unfold solidY; /-> ⊢ Continuous fun x => (↑(x.ofLp 0) + ↑(if 0 ≤ m then 1 else -1) * ↑(x.ofLp 1) * I) ^ m.natAbs * ↑(gegenbauer m.natAbs (l - m.natAbs) (x.ofLp 2) (‖x‖ ^ 2)) / ↑(√(gegenbauerNorm m.natAbs (l - m.natAbs)) * √(2 * π)) -/ fun_prop

theorem solidY_smul (hm : m.natAbs ≤ l) (r : ℝ) (x : Space) :
    solidY l m (r • x) = r ^ l * solidY l m x := by
  rw [solidY, ofReal_gegenbauer, norm_smul, mul_pow, Real.norm_eq_abs, sq_abs, solidY,
    ← pow_mul_pow_sub _ hm]
  simp only [PiLp.smul_apply, smul_eq_mul, Complex.ofReal_mul, Complex.ofReal_pow r,
    gegenbauer_smul, mul_left_comm _ (r : ℂ), mul_assoc (r : ℂ), ← mul_add, mul_pow]
  ring

/-- `Yₗₘ` in spherical coordinates. -/
theorem solidY_direction {t : ℝ} (ht : t ∈ Icc (-1) 1) (φ : ℝ) :
    solidY l m (direction t φ) =
      (assocLegendre l m.natAbs t / √(2 * π) : ℝ) * Complex.exp (m * I * φ) := by
  have h : Complex.exp (m * I * φ) =
      (Real.cos φ + (if 0 ≤ m then 1 else -1 : ℝ) * Real.sin φ * I) ^ m.natAbs := by
    split_ifs with h
    --> h : 0 ≤ m  ⊢ Complex.exp (↑m * I * ↑φ) = (↑(Real.cos φ) + ↑1 * ↑(Real.sin φ) * I) ^ m.natAbs
    · simp [Complex.cos_add_sin_I, ← Complex.exp_nat_mul, abs_of_nonneg h, mul_assoc, mul_comm I]
    --> h : ¬0 ≤ m  ⊢ Complex.exp (↑m * I * ↑φ) = (↑(Real.cos φ) + ↑(-1) * ↑(Real.sin φ) * I) ^ m.natAbs
    · simp [← sub_eq_add_neg, Complex.cos_sub_sin_I, ← Complex.exp_nat_mul, abs_of_neg (not_le.1 h),
        mul_assoc, mul_comm I]
  rw [solidY, norm_direction ht, h, assocLegendre, direction]
  generalize √(1 - t ^ 2) = s
  --> s : ℝ  ⊢ (long)
  simp only [Matrix.cons_val, one_pow, Complex.ofReal_mul, Complex.ofReal_div, Complex.ofReal_pow,
    mul_left_comm _ (s : ℂ), mul_assoc (s : ℂ), ← mul_add, mul_pow]
  --> ⊢ ↑s ^ m.natAbs * (↑(Real.cos φ) + ↑(if 0 ≤ m then 1 else -1) * ↑(Real.sin φ) * I) ^ m.natAbs * ↑(gegenbauer m.natAbs (l - m.natAbs) t 1) / (↑√(gegenbauerNorm m.natAbs (l - m.natAbs)) * ↑√(2 * π)) = ↑s ^ m.natAbs * ↑(gegenbauer m.natAbs (l - m.natAbs) t 1) / ↑√(gegenbauerNorm m.natAbs (l - m.natAbs)) / ↑√(2 * π) * (↑(Real.cos φ) + ↑(if 0 ≤ m then 1 else -1) * ↑(Real.sin φ) * I) ^ m.natAbs
  ring

theorem integral_assocLegendre_mul {m : ℕ} (h : m ≤ l) (h' : m ≤ l') :
    ∫ t in -1..1, assocLegendre l m t * assocLegendre l' m t = if l = l' then 1 else 0 := by
  simp only [assocLegendre, div_mul_div_comm, intervalIntegral.integral_div]
  --> ⊢ (∫ (x : ℝ) in -1..1, √(1 - x ^ 2) ^ m * gegenbauer m (l - m) x 1 * (√(1 - x ^ 2) ^ m * gegenbauer m (l' - m) x 1)) / (√(gegenbauerNorm m (l - m)) * √(gegenbauerNorm m (l' - m))) = if l = l' then 1 else 0
  rw [intervalIntegral.integral_congr fun t ht => by
      --> t : ℝ;  ht : t ∈ uIcc (-1) 1
      --> ⊢ √(1 - t ^ 2) ^ m * gegenbauer m (l - m) t 1 * (√(1 - t ^ 2) ^ m * gegenbauer m (l' - m) t 1) = ?m.36 t
      rw [mul_mul_mul_comm, ← mul_pow, ← sq, sq_sqrt_one_sub_sq (by simpa using ht), ← mul_assoc],
    integral_gegenbauer_mul]
  --> ⊢ (if l - m = l' - m then gegenbauerNorm m (l' - m) else 0) / … = if l = l' then 1 else 0
  by_cases hl : l = l' <;>
    simp [tsub_left_inj h h', hl, (gegenbauerNorm_pos _ _).le, (gegenbauerNorm_pos _ _).ne']

/-- **Orthonormality.** -/
theorem integral_conj_solidY_mul (h : m.natAbs ≤ l) (h' : m'.natAbs ≤ l') :
    ∫ ω, conj (solidY l m ω) * solidY l' m' ω ∂sphereMeasure =
      if l = l' ∧ m = m' then 1 else 0 := by
  rw [integral_sphere (by fun_prop),
    intervalIntegral.integral_congr
      (g := fun t => (assocLegendre l m.natAbs t * assocLegendre l' m'.natAbs t / (2 * π) : ℝ) *
        ∫ φ in -π..π, Complex.exp ((m' - m : ℤ) * I * φ)) fun t ht => ?_]
  --> ⊢ ∫ (x : ℝ) in -1..1, ↑(assocLegendre l m.natAbs x * assocLegendre l' m'.natAbs x / (2 * π)) * ∫ (φ : ℝ) in -π..π, Complex.exp (↑(m' - m) * I * ↑φ) = if l = l' ∧ m = m' then 1 else 0
  · rw [intervalIntegral.integral_mul_const, integral_exp_int_mul, intervalIntegral.integral_ofReal,
      intervalIntegral.integral_div]
    --> ⊢ (↑((∫ (x : ℝ) in -1..1, …) / (2 * π)) * if m' - m = 0 then 2 * ↑π else 0) = if l = l' ∧ m = m' then 1 else 0
    rcases eq_or_ne m m' with rfl | hm
    --> h' : m.natAbs ≤ l'
    --> ⊢ (↑((∫ (x : ℝ) in -1..1, assocLegendre l m.natAbs x * assocLegendre l' m.natAbs x) / (2 * π)) * if m - m = 0 then 2 * ↑π else 0) = if l = l' ∧ m = m then 1 else 0
    · simp [integral_assocLegendre_mul h h', apply_ite Complex.ofReal]
    --> hm : m ≠ m'
    · simp [hm, sub_ne_zero.2 hm.symm]
  --> t : ℝ;  ht : t ∈ uIcc (-1) 1
  --> ⊢ ∫ (φ : ℝ) in -π..π, (starRingEnd ℂ) (solidY l m (direction t φ)) * solidY l' m' (direction t φ) = (fun t => ↑(assocLegendre l m.natAbs t * assocLegendre l' m'.natAbs t / (2 * π)) * ∫ (φ : ℝ) in -π..π, Complex.exp (↑(m' - m) * I * ↑φ)) t
  · simp only [solidY_direction (by simpa using ht), map_mul, Complex.conj_ofReal,
      ← Complex.exp_conj, mul_mul_mul_comm _ (Complex.exp _), ← Complex.exp_add,
      ← Complex.ofReal_mul, div_mul_div_comm, Real.mul_self_sqrt Real.two_pi_pos.le,
      intervalIntegral.integral_const_mul]
    --> ⊢ … * ∫ (x : ℝ) in -π..π, Complex.exp ((starRingEnd ℂ) ↑m * (starRingEnd ℂ) I * ↑x + ↑m' * I * ↑x) = ↑(assocLegendre l m.natAbs t * assocLegendre l' m'.natAbs t / (2 * π)) * …
    simp [sub_mul, neg_add_eq_sub]

/-- The Funk-Hecke formula for the powers of the null vector `u + i v`. -/
theorem integral_mul_null_pow (hf : Continuous f) (hn : ‖n‖ = 1) (l : ℕ) {u v : Space}
    (h₁ : ⟪u, u⟫ = ⟪v, v⟫) (h₀ : ⟪u, v⟫ = 0) :
    ∫ ω, f ⟪n, ω⟫ * (⟪u, ω⟫ + ⟪v, ω⟫ * I) ^ l ∂sphereMeasure =
      2 * π * (∫ t in -1..1, legendre l t * f t) * (⟪u, n⟫ + ⟪v, n⟫ * I) ^ l := by
  -- Take `n` as the polar axis.
  obtain ⟨U, rfl⟩ : ∃ U : Space ≃ₗᵢ[ℝ] Space, U (.single 2 1) = n :=
    ⟨_, Submodule.reflection_sub (by simp [hn])⟩
  --> ⊢ ∫ (ω : Space), f ⟪U (EuclideanSpace.single 2 1), ω⟫ * (↑⟪u, ω⟫ + ↑⟪v, ω⟫ * I) ^ l ∂sphereMeasure = … * (↑⟪u, U (EuclideanSpace.single 2 1)⟫ + ↑⟪v, U (EuclideanSpace.single 2 1)⟫ * I) ^ l
  obtain ⟨u, rfl⟩ := U.surjective u
  --> h₁ : ⟪U u, U u⟫ = ⟪v, v⟫;  h₀ : ⟪U u, v⟫ = 0
  --> ⊢ ∫ (ω : Space), … * (↑⟪U u, ω⟫ + ↑⟪v, ω⟫ * I) ^ l ∂sphereMeasure = … * (↑⟪U u, U (EuclideanSpace.single 2 1)⟫ + …) ^ l
  obtain ⟨v, rfl⟩ := U.surjective v
  --> h₁ : ⟪U u, U u⟫ = ⟪U v, U v⟫;  h₀ : ⟪U u, U v⟫ = 0
  --> ⊢ ∫ (ω : Space), … * (↑⟪U u, ω⟫ + ↑⟪U v, ω⟫ * I) ^ l ∂sphereMeasure = … * (… + ↑⟪U v, U (EuclideanSpace.single 2 1)⟫ * I) ^ l
  rw [← integral_sphere_comp U (by fun_prop), integral_sphere (by fun_prop),
    ← intervalIntegral.integral_const_mul, ← intervalIntegral.integral_mul_const]
  --> ⊢ ∫ (t : ℝ) in -1..1, ∫ (φ : ℝ) in -π..π, f ⟪U (EuclideanSpace.single 2 1), U (direction t φ)⟫ * (↑⟪U u, U (direction t φ)⟫ + ↑⟪U v, U (direction t φ)⟫ * I) ^ l = ∫ (x : ℝ) in -1..1, 2 * ↑π * (↑(legendre l x) * f x) * …
  simp only [U.inner_map_map, EuclideanSpace.inner_single_left, EuclideanSpace.inner_single_right,
    conj_trivial, one_mul] at h₀ h₁ ⊢
  --> h₀ : ⟪u, v⟫ = 0;  h₁ : ⟪u, u⟫ = ⟪v, v⟫
  --> ⊢ ∫ (t : ℝ) in -1..1, ∫ (φ : ℝ) in -π..π, f ((direction t φ).ofLp 2) * (↑⟪u, direction t φ⟫ + ↑⟪v, direction t φ⟫ * I) ^ l = ∫ (x : ℝ) in -1..1, 2 * ↑π * (↑(legendre l x) * f x) * (↑(u.ofLp 2) + ↑(v.ofLp 2) * I) ^ l
  refine intervalIntegral.integral_congr fun t ht => ?_
  --> t : ℝ;  ht : t ∈ uIcc (-1) 1
  --> ⊢ … = 2 * ↑π * (↑(legendre l t) * f t) * (↑(u.ofLp 2) + ↑(v.ofLp 2) * I) ^ l
  have hs := sq_sqrt_one_sub_sq (t := t) (by simpa using ht)
  --> hs : √(1 - t ^ 2) ^ 2 = 1 - t ^ 2
  push_cast [inner_space, direction, Matrix.cons_val, ← Complex.ofReal_inj] at h₀ h₁ hs ⊢
  --> h₀ : ↑(u.ofLp 0) * ↑(v.ofLp 0) + ↑(u.ofLp 1) * ↑(v.ofLp 1) + ↑(u.ofLp 2) * ↑(v.ofLp 2) = 0
  --> h₁ : ↑(u.ofLp 0) * ↑(u.ofLp 0) + ↑(u.ofLp 1) * ↑(u.ofLp 1) + ↑(u.ofLp 2) * ↑(u.ofLp 2) = ↑(v.ofLp 0) * ↑(v.ofLp 0) + ↑(v.ofLp 1) * ↑(v.ofLp 1) + ↑(v.ofLp 2) * ↑(v.ofLp 2)
  --> hs : ↑√(1 - t ^ 2) ^ 2 = 1 - ↑t ^ 2
  --> ⊢ ∫ (φ : ℝ) in -π..π, f t * (↑(u.ofLp 0) * (↑√(1 - t ^ 2) * Complex.cos ↑φ) + ↑(u.ofLp 1) * (↑√(1 - t ^ 2) * Complex.sin ↑φ) + ↑(u.ofLp 2) * ↑t + (↑(v.ofLp 0) * (↑√(1 - t ^ 2) * Complex.cos ↑φ) + ↑(v.ofLp 1) * (↑√(1 - t ^ 2) * Complex.sin ↑φ) + ↑(v.ofLp 2) * ↑t) * I) ^ l = …
  generalize √(1 - t ^ 2) = s at hs ⊢
  -- The integral over the azimuth is Laplace's. For a null vector it reduces to `Pₗ`.
  --> s : ℝ;  hs : ↑s ^ 2 = 1 - ↑t ^ 2
  --> ⊢ ∫ (φ : ℝ) in -π..π, f t * (↑(u.ofLp 0) * (↑s * Complex.cos ↑φ) + ↑(u.ofLp 1) * (↑s * Complex.sin ↑φ) + ↑(u.ofLp 2) * ↑t + (↑(v.ofLp 0) * (↑s * Complex.cos ↑φ) + ↑(v.ofLp 1) * (↑s * Complex.sin ↑φ) + ↑(v.ofLp 2) * ↑t) * I) ^ l = …
  have h := integral_cos_sin_pow 0 l ((u 2 + v 2 * I) * t) ((u 0 + v 0 * I) * s)
    ((u 1 + v 1 * I) * s)
  rw [show (((u 2 + v 2 * I) * t) ^ 2 - ((u 0 + v 0 * I) * s) ^ 2 - ((u 1 + v 1 * I) * s) ^ 2 : ℂ) =
        (u 2 + v 2 * I) ^ 2 * (1 : ℝ) by
      linear_combination (norm := (push_cast; ring)) (u 2 + v 2 * I) ^ 2 * hs -
        s ^ 2 * (h₁ + 2 * I * h₀ + (v 0 ^ 2 + v 1 ^ 2 + v 2 ^ 2) * Complex.I_sq),
    gegenbauer_smul] at h
  --> h : ∫ (α : ℝ) in -π..π, Complex.exp (-↑0 * I * ↑α) * ((↑(u.ofLp 2) + ↑(v.ofLp 2) * I) * ↑t + (↑(u.ofLp 0) + ↑(v.ofLp 0) * I) * ↑s * ↑(Real.cos α) + (↑(u.ofLp 1) + ↑(v.ofLp 1) * I) * ↑s * ↑(Real.sin α)) ^ (0 + l) = 2 * ↑π * ↑((0 + l).choose l) * (((↑(u.ofLp 0) + ↑(v.ofLp 0) * I) * ↑s - (↑(u.ofLp 1) + ↑(v.ofLp 1) * I) * ↑s * I) / 2) ^ 0 * ((↑(u.ofLp 2) + ↑(v.ofLp 2) * I) ^ l * ↑(gegenbauer 0 l t 1))
  push_cast [neg_zero, zero_mul, Complex.exp_zero, one_mul, zero_add, Nat.choose_self] at h
  --> h : ∫ (α : ℝ) in -π..π, (… + … * Complex.cos ↑α + … * Complex.sin ↑α) ^ l = 2 * ↑π * 1 * … * …
  rw [intervalIntegral.integral_const_mul, legendre,
    (intervalIntegral.integral_congr fun φ _ => congrArg (· ^ l) (by ring)).trans h]
  --> ⊢ f t * (2 * ↑π * 1 * (((↑(u.ofLp 0) + ↑(v.ofLp 0) * I) * ↑s - (↑(u.ofLp 1) + ↑(v.ofLp 1) * I) * ↑s * I) / 2) ^ 0 * ((↑(u.ofLp 2) + ↑(v.ofLp 2) * I) ^ l * ↑(gegenbauer 0 l t 1))) = 2 * ↑π * (↑(gegenbauer 0 l t 1) * f t) * (↑(u.ofLp 2) + ↑(v.ofLp 2) * I) ^ l
  ring

/-- A solid harmonic is an average of powers of null vectors. -/
theorem exists_solidY_eq_integral (hm : m.natAbs ≤ l) :
    ∃ (c : ℝ → ℂ) (u : Space) (v : ℝ → Space),
      Continuous c ∧ Continuous v ∧ (∀ α, ⟪u, u⟫ = ⟪v α, v α⟫ ∧ ⟪u, v α⟫ = 0) ∧
      ∀ x, solidY l m x = ∫ α in Icc (-π) π, c α * (⟪u, x⟫ + ⟪v α, x⟫ * I) ^ l := by
  obtain ⟨k, rfl⟩ := Nat.exists_eq_add_of_le hm
  --> k : ℕ;  hm : m.natAbs ≤ m.natAbs + k
  --> ⊢ ∃ c u v, Continuous c ∧ Continuous v ∧ … ∧ ∀ (x : Space), solidY (m.natAbs + k) m x = ∫ (α : ℝ) in Icc (-π) π, c α * (↑⟪u, x⟫ + ↑⟪v α, x⟫ * I) ^ (m.natAbs + k)
  have hε : (if 0 ≤ m then 1 else -1 : ℝ) ^ 2 = 1 := by simp
  simp only [solidY, Nat.add_sub_cancel_left]
  --> ⊢ ∃ c u v, Continuous c ∧ Continuous v ∧ … ∧ ∀ (x : Space), (↑(x.ofLp 0) + ↑(if 0 ≤ m then 1 else -1) * ↑(x.ofLp 1) * I) ^ m.natAbs * ↑(gegenbauer m.natAbs k (x.ofLp 2) (‖x‖ ^ 2)) / ↑(√(gegenbauerNorm m.natAbs k) * √(2 * π)) = …
  generalize (if 0 ≤ m then 1 else -1 : ℝ) = ε, m.natAbs = j at hε ⊢
  --> ε : ℝ;  j : ℕ;  hε : ε ^ 2 = 1
  --> ⊢ ∃ c u v, Continuous c ∧ Continuous v ∧ … ∧ ∀ (x : Space), (↑(x.ofLp 0) + ↑ε * ↑(x.ofLp 1) * I) ^ j * ↑(gegenbauer j k (x.ofLp 2) (‖x‖ ^ 2)) / ↑(√(gegenbauerNorm j k) * √(2 * π)) = ∫ (α : ℝ) in Icc (-π) π, c α * (↑⟪u, x⟫ + ↑⟪v α, x⟫ * I) ^ (j + k)
  generalize √(gegenbauerNorm j k) * √(2 * π) = N
  -- The null vectors are `(i cos α, ∓i sin α, 1)`, and their weight is a multiple of
  -- `exp (-i |m| α)`.
  --> N : ℝ  ⊢ ∃ c u v, Continuous c ∧ Continuous v ∧ … ∧ ∀ (x : Space), … / ↑N = …
  refine ⟨fun α => (2 * π * (j + k).choose k * (I / 2) ^ j)⁻¹ / N * Complex.exp (-j * I * α),
      !₂[0, 0, 1], fun α => !₂[Real.cos α, -ε * Real.sin α, 0], by fun_prop, by fun_prop,
      fun α => ?_, fun x => ?_⟩ <;>
    simp only [← real_inner_self_eq_norm_sq, inner_space, Matrix.cons_val]
  --> α : ℝ
  --> ⊢ 0 * 0 + 0 * 0 + 1 * 1 = Real.cos α * Real.cos α + -ε * Real.sin α * (-ε * Real.sin α) + 0 * 0 ∧ 0 * Real.cos α + 0 * (-ε * Real.sin α) + 1 * 0 = 0
  · exact ⟨by linear_combination -Real.sin α ^ 2 * hε - Real.sin_sq_add_cos_sq α, by ring⟩
  --> x : Space
  --> ⊢ … * ↑(gegenbauer j k (x.ofLp 2) (x.ofLp 0 * x.ofLp 0 + x.ofLp 1 * x.ofLp 1 + x.ofLp 2 * x.ofLp 2)) / ↑N = ∫ (α : ℝ) in Icc (-π) π, (2 * ↑π * ↑((j + k).choose k) * (I / 2) ^ j)⁻¹ / ↑N * Complex.exp (-↑j * I * ↑α) * (↑(0 * x.ofLp 0 + 0 * x.ofLp 1 + 1 * x.ofLp 2) + ↑(Real.cos α * x.ofLp 0 + -ε * Real.sin α * x.ofLp 1 + 0 * x.ofLp 2) * I) ^ (j + k)
  simp only [mul_assoc (_ / (N : ℂ)), integral_const_mul, integral_Icc_eq_integral_Ioc]
  --> ⊢ … = … * ∫ (a : ℝ) in Ioc (-π) π, Complex.exp (-↑j * I * ↑a) * (… + ↑(Real.cos a * x.ofLp 0 + -ε * Real.sin a * x.ofLp 1 + 0 * x.ofLp 2) * I) ^ (j + k)
  rw [← intervalIntegral.integral_of_le (neg_le_self Real.pi_pos.le),
    (intervalIntegral.integral_congr fun α _ => by push_cast; congr 2; ring).trans
      (integral_cos_sin_pow j k (x 2) (x 0 * I) (-ε * x 1 * I)),
    ofReal_gegenbauer, show (x 0 * I - -ε * x 1 * I * I) / 2 = I / 2 * (x 0 + ε * x 1 * I) by ring,
    mul_pow, ← mul_assoc _ ((I / 2) ^ j), mul_assoc (_ * (I / 2) ^ j), div_mul_eq_mul_div,
    inv_mul_cancel_left₀ (by simp [Nat.choose_eq_zero_iff])]
  --> ⊢ … * gegenbauer j k ↑(x.ofLp 2) ↑… / ↑N = (↑(x.ofLp 0) + ↑ε * ↑(x.ofLp 1) * I) ^ j * gegenbauer j k (↑(x.ofLp 2)) (↑(x.ofLp 2) ^ 2 - (↑(x.ofLp 0) * I) ^ 2 - (-↑ε * ↑(x.ofLp 1) * I) ^ 2) / ↑N
  simp [mul_pow, ← sq, show (ε : ℂ) ^ 2 = 1 from mod_cast hε, add_rotate (x 2 ^ 2 : ℂ)]

/-- **The Funk-Hecke formula**: the kernel `f (n · ω)` multiplies `Yₗₘ` by `2 π ∫ Pₗ f`. -/
theorem integral_mul_solidY (hf : Continuous f) (hn : ‖n‖ = 1) (hm : m.natAbs ≤ l) :
    ∫ ω, f ⟪n, ω⟫ * solidY l m ω ∂sphereMeasure =
      2 * π * (∫ t in -1..1, legendre l t * f t) * solidY l m n := by
  obtain ⟨c, u, v, hc, hv, h, hY⟩ := exists_solidY_eq_integral hm
  --> c : ℝ → ℂ;  u : Space;  v : ℝ → Space;  hc : Continuous c;  hv : Continuous v
  --> h : ∀ (α : ℝ), ⟪u, u⟫ = ⟪v α, v α⟫ ∧ ⟪u, v α⟫ = 0
  --> hY : ∀ (x : Space), solidY l m x = ∫ (α : ℝ) in Icc (-π) π, c α * (↑⟪u, x⟫ + ↑⟪v α, x⟫ * I) ^ l
  simp only [hY, ← integral_const_mul, mul_left_comm _ (c _)]
  --> ⊢ ∫ (ω : Space), ∫ (a : ℝ) in Icc (-π) π, c a * (f ⟪n, ω⟫ * (↑⟪u, ω⟫ + ↑⟪v a, ω⟫ * I) ^ l) ∂sphereMeasure = ∫ (a : ℝ) in Icc (-π) π, c a * (… * (↑⟪u, n⟫ + ↑⟪v a, n⟫ * I) ^ l)
  rw [integral_integral_swap]
  --> ⊢ ∫ (y : ℝ) in Icc (-π) π, ∫ (x : Space), c y * (f ⟪n, x⟫ * (↑⟪u, x⟫ + ↑⟪v y, x⟫ * I) ^ l) ∂sphereMeasure = …
  · simp only [integral_const_mul, integral_mul_null_pow hf hn l (h _).1 (h _).2]
  --> ⊢ Integrable (Function.uncurry fun ω a => …) (sphereMeasure.prod (volume.restrict (Icc (-π) π)))
  · rw [← restrict_sphereMeasure, Measure.prod_restrict]
    --> ⊢ Integrable … ((sphereMeasure.prod volume).restrict (Metric.sphere 0 1 ×ˢ Icc (-π) π))
    exact (Continuous.continuousOn (by fun_prop)).integrableOn_compact
      ((isCompact_sphere 0 1).prod isCompact_Icc)

/-- The integral over the sphere of a function of one component. -/
theorem integral_comp_inner (hf : Continuous f) (hn : ‖n‖ = 1) :
    ∫ ω, f ⟪n, ω⟫ ∂sphereMeasure = 2 * π * ∫ t in -1..1, f t := by
  simpa [legendre, gegenbauer] using integral_mul_null_pow hf hn 0 rfl (inner_zero_left 0)

/-- **Rayleigh's formula**: the right-hand side is `4π iˡ jₗ(|x|) Yₗₘ(x / |x|)`. -/
theorem integral_exp_mul_solidY (hm : m.natAbs ≤ l) (x : Space) :
    ∫ ω, Complex.exp (⟪x, ω⟫ * I) * solidY l m ω ∂sphereMeasure =
      4 * π * I ^ l * besselRed l ‖x‖ * solidY l m x := by
  obtain ⟨n, hn, hx⟩ : ∃ n : Space, ‖n‖ = 1 ∧ ‖x‖ • n = x := by
    rcases eq_or_ne x 0 with rfl | h
    --> ⊢ ∃ n, ‖n‖ = 1 ∧ ‖0‖ • n = 0
    exacts [⟨.single 0 1, by simp⟩, ⟨‖x‖⁻¹ • x, by simp [norm_smul, h]⟩]
  generalize ‖x‖ = r at hx
  --> r : ℝ;  hx : r • n = x  ⊢ … = 4 * ↑π * I ^ l * ↑(besselRed l r) * solidY l m x
  simp only [← hx, real_inner_smul_left, Complex.ofReal_mul, mul_assoc (r : ℂ), solidY_smul hm]
  --> ⊢ ∫ (ω : Space), Complex.exp (↑r * (↑⟪n, ω⟫ * I)) * solidY l m ω ∂sphereMeasure = 4 * ↑π * I ^ l * ↑(besselRed l r) * (↑r ^ l * solidY l m n)
  rw [integral_mul_solidY (f := fun t => Complex.exp (r * (t * I))) (by fun_prop) hn hm,
    ← segmentFourier, segmentFourier_legendre, cbessel, ofReal_besselRed]
  --> ⊢ 2 * ↑π * (2 * I ^ l * (↑r ^ l * cbesselRed l ↑r)) * solidY l m n = 4 * ↑π * I ^ l * cbesselRed l ↑r * (↑r ^ l * solidY l m n)
  ring

/-- **The addition theorem.** The difference of the two sides is a projection whose trace is
zero. -/
theorem sum_conj_solidY_mul (l : ℕ) {x y : Space} (hx : ‖x‖ = 1) (hy : ‖y‖ = 1) :
    ∑ m ∈ .Icc (-l : ℤ) l, conj (solidY l m x) * solidY l m y =
      ((2 * l + 1) / (4 * π) * legendre l ⟪x, y⟫ : ℝ) := by
  set s := Finset.Icc (-l : ℤ) l
  --> ⊢ ∑ m ∈ s, (starRingEnd ℂ) (solidY l m x) * solidY l m y = ↑((2 * ↑l + 1) / (4 * π) * legendre l ⟪x, y⟫)
  set c := (2 * l + 1) / (4 * π)
  --> ⊢ ∑ m ∈ s, (starRingEnd ℂ) (solidY l m x) * solidY l m y = ↑(c * legendre l ⟪x, y⟫)
  have hs {m} (h : m ∈ s) : m.natAbs ≤ l := by have := Finset.mem_Icc.1 h; /-> this : -↑l ≤ m ∧ m ≤ ↑l -/ omega
  have hP : 2 * π * ∫ t in -1..1, (legendre l t : ℂ) * (c * legendre l t : ℝ) = 1 := by
    simp only [← Complex.ofReal_mul, intervalIntegral.integral_ofReal, mul_left_comm _ c,
      intervalIntegral.integral_const_mul, integral_legendre_mul, ite_true]
    --> ⊢ 2 * ↑π * ↑(c * (2 / (2 * ↑l + 1))) = 1
    exact_mod_cast show 2 * π * (c * (2 / (2 * l + 1))) = 1 by unfold c; /-> ⊢ 2 * π * ((2 * ↑l + 1) / (4 * π) * (2 / (2 * ↑l + 1))) = 1 -/ field
  -- Let `D` be the difference of the two sides.
  let D (x y : Space) := (c * legendre l ⟪x, y⟫ : ℝ) - ∑ m ∈ s, conj (solidY l m x) * solidY l m y
  have hD (x) {g : Space → ℂ} (hg : Continuous g) : ∫ y, g y * D x y ∂sphereMeasure =
      ∫ y, g y * (c * legendre l ⟪x, y⟫ : ℝ) ∂sphereMeasure -
        ∑ m ∈ s, conj (solidY l m x) * ∫ y, g y * solidY l m y ∂sphereMeasure := by
    simp only [D, mul_sub, Finset.mul_sum, mul_left_comm (g _), ← integral_const_mul]
    --> ⊢ ∫ (y : Space), g y * ↑(c * legendre l ⟪x, y⟫) - ∑ x_1 ∈ s, (starRingEnd ℂ) (solidY l x_1 x) * (g y * solidY l x_1 y) ∂sphereMeasure = … - ∑ x_1 ∈ s, ∫ (a : Space), (starRingEnd ℂ) (solidY l x_1 x) * (g a * solidY l x_1 a) ∂sphereMeasure
    rw [integral_sub, integral_finsetSum] <;> intros <;> exact integrable_sphere (by fun_prop)
  have flip (g h : Space → ℂ) :
      ∫ y, conj (g y) * h y ∂sphereMeasure = conj (∫ y, conj (h y) * g y ∂sphereMeasure) := by
    simp only [← integral_conj, map_mul, Complex.conj_conj, mul_comm]
  -- By the Funk-Hecke formula it is orthogonal to each harmonic, which gives its norm in `y`.
  have hsq (x) (hx : ‖x‖ = 1) :
      ∫ y, ‖D x y‖ ^ 2 ∂sphereMeasure = c - ∑ m ∈ s, ‖solidY l m x‖ ^ 2 := by
    have hK {m} (h : m ∈ s) :=
      integral_mul_solidY (f := fun t => (c * legendre l t : ℝ)) (by fun_prop) hx (hs h)
    --> hK : ∀ {m : ℤ}, m ∈ s → ∫ (ω : Space), ↑(c * legendre l ⟪x, ω⟫) * solidY l m ω ∂sphereMeasure = (2 * ↑π * ∫ (t : ℝ) in -1..1, ↑(legendre l t) * ↑(c * legendre l t)) * solidY l m x
    simp only [hP, one_mul] at hK
    --> hK : ∀ {m : ℤ}, m ∈ s → ∫ (ω : Space), ↑(c * legendre l ⟪x, ω⟫) * solidY l m ω ∂sphereMeasure = solidY l m x
    have hY {m} (h : m ∈ s) : ∫ y, conj (D x y) * solidY l m y ∂sphereMeasure = 0 := by
      rw [flip, hD x (by fun_prop), flip]
      --> ⊢ (starRingEnd ℂ) ((starRingEnd ℂ) (∫ (y : Space), (starRingEnd ℂ) ↑(c * legendre l ⟪x, y⟫) * solidY l m y ∂sphereMeasure) - ∑ m_1 ∈ s, (starRingEnd ℂ) (solidY l m_1 x) * ∫ (y : Space), (starRingEnd ℂ) (solidY l m y) * solidY l m_1 y ∂sphereMeasure) = 0
      simp +contextual only [Complex.conj_ofReal, hK, integral_conj_solidY_mul, hs, h, true_and,
        mul_boole, Finset.sum_ite_eq, ite_true, sub_self, map_zero]
    apply Complex.ofReal_injective
    --> ⊢ ↑(∫ (y : Space), ‖D x y‖ ^ 2 ∂sphereMeasure) = ↑(c - ∑ m ∈ s, ‖solidY l m x‖ ^ 2)
    push_cast [← integral_complex_ofReal, ← Complex.conj_mul']
    --> ⊢ ∫ (x_1 : Space), (starRingEnd ℂ) (D x x_1) * D x x_1 ∂sphereMeasure = ↑c - ∑ x_1 ∈ s, (starRingEnd ℂ) (solidY l x_1 x) * solidY l x_1 x
    rw [hD x (by fun_prop), flip, hD x (by fun_prop)]
    --> ⊢ (starRingEnd ℂ) (∫ (y : Space), (starRingEnd ℂ) ↑(c * legendre l ⟪x, y⟫) * ↑(c * legendre l ⟪x, y⟫) ∂sphereMeasure - ∑ m ∈ s, (starRingEnd ℂ) (solidY l m x) * ∫ (y : Space), (starRingEnd ℂ) ↑(c * legendre l ⟪x, y⟫) * solidY l m y ∂sphereMeasure) - ∑ m ∈ s, (starRingEnd ℂ) (solidY l m x) * ∫ (y : Space), (starRingEnd ℂ) (D x y) * solidY l m y ∂sphereMeasure = …
    simp +contextual only [hY, Complex.conj_ofReal, hK, mul_zero, Finset.sum_const_zero, sub_zero]
    --> ⊢ (starRingEnd ℂ) (∫ (y : Space), ↑(c * legendre l ⟪x, y⟫) * ↑(c * legendre l ⟪x, y⟫) ∂sphereMeasure - …) = ↑c - ∑ x_1 ∈ s, (starRingEnd ℂ) (solidY l x_1 x) * solidY l x_1 x
    rw [integral_comp_inner (f := fun t => (c * legendre l t : ℝ) * (c * legendre l t : ℝ))
      (by fun_prop) hx]
    --> ⊢ (starRingEnd ℂ) ((2 * ↑π * ∫ (t : ℝ) in -1..1, ↑(c * legendre l t) * ↑(c * legendre l t)) - …) = …
    simp only [Complex.ofReal_mul, mul_assoc (c : ℂ), intervalIntegral.integral_const_mul] at hP ⊢
    --> hP : 2 * ↑π * ∫ (t : ℝ) in -1..1, ↑(legendre l t) * (↑c * ↑(legendre l t)) = 1
    --> ⊢ (starRingEnd ℂ) (2 * ↑π * (↑c * ∫ (x : ℝ) in -1..1, ↑(legendre l x) * (↑c * ↑(legendre l x))) - …) = …
    rw [mul_left_comm, hP]
    --> ⊢ (starRingEnd ℂ) (↑c * 1 - …) = …
    simp [mul_comm]
  -- There are `2 l + 1` harmonics, so the mean of that squared norm over `x` vanishes.
  have htr : ∫ x, c - ∑ m ∈ s, ‖solidY l m x‖ ^ 2 ∂sphereMeasure = 0 := by
    rw [integral_sub (integrable_const c) (integrable_sphere (by fun_prop)),
      integral_sphere continuous_const,
      integral_finsetSum _ fun _ _ => integrable_sphere (by fun_prop),
      Finset.sum_eq_card_nsmul (b := 1), show s.card = 2 * l + 1 by rw [Int.card_Icc]; /-> ⊢ (↑l + 1 - -↑l).toNat = 2 * l + 1 -/ omega]
    --> ⊢ (∫ (t : ℝ) in -1..1, ∫ (φ : ℝ) in -π..π, c) - (2 * l + 1) • 1 = 0
    · simp only [intervalIntegral.integral_const, c, smul_eq_mul, nsmul_eq_mul]; push_cast; /-> ⊢ (1 - -1) * ((π - -π) * ((2 * ↑l + 1) / (4 * π))) - (2 * ↑l + 1) * 1 = 0 -/ field
    --> ⊢ ∀ a ∈ s, ∫ (a_2 : Space), ‖solidY l a a_2‖ ^ 2 ∂sphereMeasure = 1
    · refine fun m h => Complex.ofReal_injective ?_
      --> m : ℤ;  h : m ∈ s  ⊢ ↑(∫ (a : Space), ‖solidY l m a‖ ^ 2 ∂sphereMeasure) = ↑1
      simpa [Complex.conj_mul', ← integral_complex_ofReal] using
        integral_conj_solidY_mul (hs h) (hs h)
  have h := eq_zero_of_integral_sphere (by fun_prop)
    (fun x hx => (integral_nonneg fun _ => sq_nonneg _).trans_eq (hsq x hx)) htr hx
  --> h : c - ∑ m ∈ s, ‖solidY l m x‖ ^ 2 = 0
  exact (sub_eq_zero.1 (norm_eq_zero.1 (sq_eq_zero_iff.1 (eq_zero_of_integral_sphere (by fun_prop)
    (fun _ _ => sq_nonneg _) ((hsq x hx).trans h) hy)))).symm

end Jellium.Math

end Jellium.Math.Special.Harmonics

section Jellium.Math.Analysis.Directions

/-!
# Means over directions

`Dir` is the type of unit vectors, and `𝕊` is the uniform probability measure on it. So
`∫ n, f n ∂𝕊` is a mean, without a factor `4 π`. The *height* of a direction is its component along
an axis, which is the cosine of its polar angle.

## Main statements

* `integral_polar`: `∫ f = 4 π ∫ r² dr ∫ n, f (r • n) ∂𝕊`.
* `integral_dir_inner`: the height is uniform on `[-1, 1]`.
* `exists_isometry_pair`: an isotropic function of two vectors can depend only on their lengths and
  their angle.
-/

open MeasureTheory Real Set
open scoped Shortcuts RealInnerProductSpace

namespace Jellium.Math

/-- The unit vectors. -/
abbrev Dir : Type := Metric.sphere (0 : Space) 1

theorem Dir.norm (n : Dir) : ‖n.1‖ = 1 := norm_eq_of_mem_sphere n

theorem Dir.norm_smul (n : Dir) (r : ℝ) : ‖r • n.1‖ = |r| := by
  rw [_root_.norm_smul, n.norm, mul_one, norm_eq_abs]

theorem Dir.abs_inner_le (n : Dir) (x : Space) : |⟪x, n.1⟫| ≤ ‖x‖ := by
  simpa only [n.norm, mul_one] using abs_real_inner_le_norm x n

/-- The direction of the `z` axis. -/
noncomputable def Dir.up : Dir := ⟨.single 2 1, by simp⟩

theorem inner_up_direction (c φ : ℝ) : ⟪Dir.up.1, direction c φ⟫ = c := by
  simp [Dir.up, direction, EuclideanSpace.inner_single_left]

/-- Every vector is its length times a direction. -/
theorem exists_dir (x : Space) : ∃ n : Dir, ‖x‖ • n.1 = x := by
  obtain rfl | h := eq_or_ne x 0
  --> ⊢ ∃ n, ‖0‖ • ↑n = 0
  exacts [⟨Dir.up, by simp⟩,
    ⟨⟨‖x‖⁻¹ • x, by simp [norm_smul, h]⟩, smul_inv_smul₀ (norm_ne_zero_iff.2 h) x⟩]

/-- Two pairs of vectors with the same lengths and angle are congruent. -/
theorem exists_isometry_pair {x y x' y' : Space} (hx : ‖x‖ = ‖x'‖) (hy : ‖y‖ = ‖y'‖)
    (h : ⟪x, y⟫ = ⟪x', y'⟫) : ∃ U : Space ≃ₗᵢ[ℝ] Space, U x = x' ∧ U y = y' := by
  -- One reflection matches the first vectors. A second one fixes these, and matches the others.
  obtain ⟨U, rfl⟩ : ∃ U : Space ≃ₗᵢ[ℝ] Space, U x = x' := ⟨_, Submodule.reflection_sub hx⟩
  --> ⊢ ∃ U_1, U_1 x = U x ∧ U_1 y = y'
  refine ⟨U.trans (ℝ ∙ (U y - y'))ᗮ.reflection, ?_, ?_⟩ <;> rw [LinearIsometryEquiv.trans_apply]
  --> ⊢ (ℝ ∙ (U y - y'))ᗮ.reflection (U x) = U x
  · rw [Submodule.reflection_eq_self_iff, Submodule.mem_orthogonal_singleton_iff_inner_left,
      inner_sub_right, U.inner_map_map, h, sub_self]
  --> ⊢ (ℝ ∙ (U y - y'))ᗮ.reflection (U y) = y'
  · exact Submodule.reflection_sub ((U.norm_map y).trans hy)

/-- The uniform distribution of directions. -/
noncomputable irreducible_def dirMeasure : Measure Dir :=
  ENNReal.ofReal (4 * π)⁻¹ • sphereMeasure.comap (↑)

/-- The uniform distribution on `[-1, 1]`, which is that of the height of a direction. -/
noncomputable def heightMeasure : Measure ℝ := (2⁻¹ : ENNReal) • volume.restrict (Icc (-1) 1)

@[inherit_doc] scoped notation "𝕊" => dirMeasure

variable {E : Type*} [NormedAddCommGroup E] [NormedSpace ℝ E]

/-- The mean over directions is the integral over the sphere, divided by `4π`. -/
theorem integral_dir (f : Space → E) : ∫ n, f n ∂𝕊 = (4 * π)⁻¹ • ∫ x, f x ∂sphereMeasure := by
  rw [dirMeasure_def, integral_smul_measure,
    integral_subtype_comap Metric.isClosed_sphere.measurableSet, restrict_sphereMeasure,
    ENNReal.toReal_ofReal (by positivity)]

theorem integral_height (f : ℝ → ℂ) : ∫ c, f c ∂heightMeasure = (∫ c in -1..1, f c) / 2 := by
  simp [heightMeasure, intervalIntegral.integral_of_le, integral_Icc_eq_integral_Ioc,
    inv_mul_eq_div]

theorem ae_height : ∀ᵐ c ∂heightMeasure, c ∈ Icc (-1) 1 :=
  Measure.ae_smul_measure (ae_restrict_mem measurableSet_Icc) _

/-- Archimedes' theorem: along any axis, the height of a direction is uniform. -/
theorem integral_dir_inner {f : ℝ → ℂ} (hf : Continuous f) (ω : Dir) :
    ∫ n, f ⟪ω.1, n⟫ ∂𝕊 = ∫ c, f c ∂heightMeasure := by
  rw [integral_dir fun n => f ⟪ω.1, n⟫, integral_comp_inner hf ω.norm, integral_height,
    Complex.real_smul]
  --> ⊢ ↑(4 * π)⁻¹ * (2 * ↑π * ∫ (t : ℝ) in -1..1, f t) = (∫ (c : ℝ) in -1..1, f c) / 2
  push_cast; field_simp; /-> ⊢ 2 ^ 2 * ∫ (t : ℝ) in -1..1, f t = 4 * ∫ (t : ℝ) in -1..1, f t -/ ring

instance : IsProbabilityMeasure heightMeasure :=
  ⟨by norm_num [heightMeasure, ENNReal.inv_mul_cancel]⟩

instance : IsProbabilityMeasure 𝕊 :=
  isProbabilityMeasure_iff_real.2
    (by simpa using integral_dir_inner (continuous_const (y := 1)) .up)

/-- Continuous test functions determine the image of a measure. -/
theorem measurePreserving_of_integral {X Z : Type} [MeasurableSpace X] [MetricSpace Z]
    [MeasurableSpace Z] [BorelSpace Z] {μ : Measure X} {ν : Measure Z}
    [IsFiniteMeasure μ] [IsFiniteMeasure ν] {T : X → Z} (hT : Measurable T)
    (h : ∀ f : Z → ℂ, Continuous f → ∫ x, f (T x) ∂μ = ∫ z, f z ∂ν) : MeasurePreserving T μ ν :=
  ⟨hT, ext_of_forall_integral_eq_of_IsFiniteMeasure fun f => by
    --> ⊢ ∫ (x : Z), f x ∂Measure.map T μ = ∫ (x : Z), f x ∂ν
    simpa only [integral_map hT.aemeasurable f.continuous.aestronglyMeasurable,
      integral_complex_ofReal, Complex.ofReal_inj] using h (f ·) (by fun_prop)⟩

theorem Dir.measurePreserving_inner (ω : Dir) :
    MeasurePreserving (fun n : Dir => ⟪ω.1, n⟫) 𝕊 heightMeasure :=
  measurePreserving_of_integral (by fun_prop) fun _ h => integral_dir_inner h ω

theorem integral_dir_comp (U : Space ≃ₗᵢ[ℝ] Space) (f : Space → E) :
    ∫ n, f (U n) ∂𝕊 = ∫ n, f n ∂𝕊 := by
  rw [integral_dir f, integral_dir fun x => f (U x),
    (measurePreserving_of_integral U.continuous.measurable
      fun _ => integral_sphere_comp U).integral_comp U.toHomeomorph.measurableEmbedding]

theorem integral_dir_neg_smul (f : Space → E) (r : ℝ) : ∫ n, f (-r • n) ∂𝕊 = ∫ n, f (r • n) ∂𝕊 := by
  simpa using integral_dir_comp (.neg ℝ) fun x => f (r • x)

theorem integrable_dir {f : Dir → ℂ} (hf : Continuous f := by fun_prop) : Integrable f 𝕊 :=
  hf.integrable_of_hasCompactSupport (.of_compactSpace f)

/-- Polar coordinates. -/
theorem integral_polar {f : Space → E} (hf : Integrable f) :
    IntegrableOn (fun r : ℝ => r ^ 2 • ∫ n, f (r • n) ∂𝕊) (Ioi 0) ∧
    ∫ x, f x = (4 * π) • ∫ r in Ioi (0 : ℝ), r ^ 2 • ∫ n, f (r • n) ∂𝕊 := by
  have h := (measurePreserving_spherical.integrable_comp_of_integrable hf).integral_prod_left
  --> h : Integrable (fun x => ∫ (y : Space), (f ∘ fun p => p.1 • p.2) (x, y) ∂sphereMeasure) radialMeasure
  rw [integrable_withDensity_iff_integrable_smul' (by fun_prop) (by simp)] at h
  --> h : Integrable (fun x => (ENNReal.ofReal (x ^ 2)).toReal • …) (volume.restrict (Ioi 0))
  simp only [ENNReal.toReal_ofReal (sq_nonneg _)] at h
  --> h : Integrable (fun x => x ^ 2 • …) (volume.restrict (Ioi 0))
  have e (r : ℝ) : r ^ 2 • ∫ n, f (r • n) ∂𝕊 =
      (4 * π)⁻¹ • r ^ 2 • ∫ n, f (r • n) ∂sphereMeasure := by
    rw [integral_dir fun n => f (r • n), smul_comm]
  rw [funext e, integral_smul, smul_inv_smul₀ (by positivity)]
  --> ⊢ IntegrableOn (fun x => (4 * π)⁻¹ • x ^ 2 • ∫ (n : Space), f (x • n) ∂sphereMeasure) (Ioi 0) volume ∧ ∫ (x : Space), f x = ∫ (a : ℝ) in Ioi 0, a ^ 2 • ∫ (n : Space), f (a • n) ∂sphereMeasure
  exact ⟨h.smul (4 * π)⁻¹, integral_spherical hf⟩

/-- The mean over directions, by height and azimuth. -/
theorem integral_dir_eq {f : Space → ℂ} (hm : Measurable f) {C : ℝ} (hf : ∀ n : Dir, ‖f n‖ ≤ C) :
    ∫ n, f n ∂𝕊 = ∫ c, (∫ φ in -π..π, f (direction c φ)) / (2 * π) ∂heightMeasure := by
  have hi : Integrable f sphereMeasure :=
    .of_bound hm.aestronglyMeasurable C (ae_sphere.mono fun n h => hf ⟨n, by simpa⟩)
  rw [integral_dir, integral_height, sphereMeasure,
    integral_map continuous_direction.aemeasurable hm.aestronglyMeasurable,
    integral_prod _
      (by rw [sphereMeasure] at hi; /-> hi : Integrable f (Measure.map (fun p => direction p.1 p.2) ((volume.restrict (Icc (-1) 1)).prod (volume.restrict (Ioo (-π) π))))  ⊢ Integrable (fun x => f (direction x.1 x.2)) ((volume.restrict (Icc (-1) 1)).prod (volume.restrict (Ioo (-π) π))) -/ exact hi.comp_measurable continuous_direction.measurable)]
  --> ⊢ (4 * π)⁻¹ • ∫ (x : ℝ) in Icc (-1) 1, ∫ (y : ℝ) in Ioo (-π) π, f (direction (x, y).1 (x, y).2) = (∫ (c : ℝ) in -1..1, …) / 2
  simp only [intervalIntegral.integral_of_le (neg_le_self pi_pos.le),
    intervalIntegral.integral_of_le (neg_le_self zero_le_one), integral_Ioc_eq_integral_Ioo,
    integral_Icc_eq_integral_Ioo, integral_div, Complex.real_smul]
  --> ⊢ ↑(4 * π)⁻¹ * ∫ (x : ℝ) in Ioo (-1) 1, ∫ (y : ℝ) in Ioo (-π) π, f (direction x y) = (∫ (a : ℝ) in Ioo (-1) 1, ∫ (φ : ℝ) in Ioo (-π) π, f (direction a φ) ∂volume ∂volume) / (2 * ↑π) / 2
  push_cast; /-> ⊢ (4 * ↑π)⁻¹ * … = … -/ ring

theorem integrable_dirs {f : Dir → ℝ} (h : Continuous f := by fun_prop) : Integrable f 𝕊 :=
  h.integrable_of_hasCompactSupport (.of_compactSpace _)

end Jellium.Math

end Jellium.Math.Analysis.Directions

section Jellium.Math.Analysis.ComplexMeasure

/-!
# Finite complex measures and unitary Fourier multipliers

A `Weight` is a finite complex measure, given by a density. Convolution with it is unitary if its
Fourier transform has modulus 1. The difference of two points, drawn from the weight and from its
conjugate, is then distributed as a delta function.

This is how we describe the move `exp (i θ(p))` in space, where its kernel is a delta function plus
a smooth one. `W.avg f` is the integral of `f` against the weight, and `W.pair` acts on the ket and
the bra of a density matrix.

## Main statement

* `IsUnitary.avg_pair`: `∬ W(s) W*(t) φ(s - t) = φ 0`. So the move of an electron cancels when we
  integrate it out.
-/

open MeasureTheory Filter Topology
open scoped Shortcuts ComplexConjugate RealInnerProductSpace

namespace Jellium.Math

/-- The finite complex measure `density(s) dμ(s)`. -/
structure Weight (X : Type*) [MeasurableSpace X] where
  /-- The reference measure. -/
  μ : Measure X
  /-- The density with respect to it. -/
  density : X → ℂ
  [sigmaFinite : SigmaFinite μ]
  integrable : Integrable density μ

attribute [instance] Weight.sigmaFinite

namespace Weight

variable {X Y : Type*} [MeasurableSpace X] [MeasurableSpace Y] (W : Weight X) (V : Weight Y)
  {f g : X → ℂ} {C D : ℝ}

/-- The integral of `f` against the weight. -/
noncomputable def avg (f : X → ℂ) : ℂ := ∫ s, W.density s * f s ∂W.μ

/-- The total variation. -/
noncomputable def mass : ℝ := ∫ s, ‖W.density s‖ ∂W.μ

/-- The product of two weights. -/
noncomputable def prod : Weight (X × Y) :=
  ⟨W.μ.prod V.μ, fun p => W.density p.1 * V.density p.2, W.integrable.mul_prod V.integrable⟩

/-- The product of a weight and its conjugate, which acts on a density matrix. -/
noncomputable def pair : Weight (X × X) :=
  W.prod ⟨W.μ, fun s => conj (W.density s), Complex.conjCLE.integrable_comp_iff.2 W.integrable⟩

/-- The product of finitely many weights. -/
noncomputable def pi {N : ℕ} (W : Fin N → Weight X) : Weight (Fin N → X) :=
  ⟨.pi fun i => (W i).μ, fun s => ∏ i, (W i).density (s i), .fintype_prod fun i => (W i).integrable⟩

/-! ### Integration against a weight -/

theorem integrable_mul (hf : Measurable f) (hC : ∀ s, ‖f s‖ ≤ C) :
    Integrable (fun s => W.density s * f s) W.μ :=
  W.integrable.mul_bdd hf.aestronglyMeasurable (.of_forall hC)

theorem avg_congr (h : ∀ s, f s = g s) : W.avg f = W.avg g := congrArg _ (funext h)

theorem avg_const_mul (c : ℂ) : W.avg (fun s => c * f s) = c * W.avg f := by
  simp only [avg, mul_left_comm _ c, integral_const_mul]

theorem avg_sub (hf : Measurable f) (hC : ∀ s, ‖f s‖ ≤ C) (hg : Measurable g)
    (hD : ∀ s, ‖g s‖ ≤ D) : W.avg (fun s => f s - g s) = W.avg f - W.avg g := by
  simp only [avg, mul_sub, integral_sub (W.integrable_mul hf hC) (W.integrable_mul hg hD)]

theorem norm_avg_le (hC : ∀ s, ‖f s‖ ≤ C) : ‖W.avg f‖ ≤ W.mass * C :=
  (norm_integral_le_of_norm_le (W.integrable.norm.mul_const C)
    (.of_forall fun s => norm_mul_le_of_le le_rfl (hC s))).trans_eq (integral_mul_const ..)

/-- The bounded convergence theorem. -/
theorem tendsto_avg {ι : Type*} {l : Filter ι} [l.IsCountablyGenerated] {F : ι → X → ℂ}
    (hF : ∀ᶠ n in l, Measurable (F n) ∧ ∀ s, ‖F n s‖ ≤ C) (h : ∀ s, Tendsto (F · s) l (𝓝 (f s))) :
    Tendsto (fun n => W.avg (F n)) l (𝓝 (W.avg f)) :=
  tendsto_integral_filter_of_dominated_convergence _
    (hF.mono fun _ h => (W.integrable_mul h.1 h.2).1)
    (hF.mono fun _ h => .of_forall fun s => norm_mul_le_of_le le_rfl (h.2 s))
    (W.integrable.norm.mul_const C) (.of_forall fun s => (h s).const_mul _)

theorem continuous_avg [TopologicalSpace X] [OpensMeasurableSpace X]
    {Z : Type*} [TopologicalSpace Z]
    [FirstCountableTopology Z] {F : Z → X → ℂ} (hF : Continuous fun p : Z × X => F p.1 p.2)
    (hC : ∀ z s, ‖F z s‖ ≤ C) : Continuous fun z => W.avg (F z) :=
  continuous_iff_continuousAt.2 fun z =>
    W.tendsto_avg (.of_forall fun z => ⟨(hF.comp (.prodMk_right z)).measurable, hC z⟩)
      fun s => (hF.comp (.prodMk_left s)).tendsto z

theorem avg_prod {F : X × Y → ℂ} (hF : Measurable F) (hC : ∀ p, ‖F p‖ ≤ C) :
    (W.prod V).avg F = W.avg fun s => V.avg fun t => F (s, t) :=
  (integral_prod _ ((W.prod V).integrable_mul hF hC)).trans <| by
    --> ⊢ ∫ (x : X), ∫ (y : Y), (W.prod V).density (x, y) * F (x, y) ∂V.μ ∂W.μ = W.avg fun s => V.avg fun t => F (s, t)
    simp only [prod, avg, mul_assoc, integral_const_mul]

theorem avg_prod_mul (f : X → ℂ) (g : Y → ℂ) :
    (W.prod V).avg (fun p => f p.1 * g p.2) = W.avg f * V.avg g := by
  simp only [avg, prod, ← integral_prod_mul, mul_mul_mul_comm (W.density _) (V.density _)]

theorem avg_pair_mul (f g : X → ℂ) :
    W.pair.avg (fun p => f p.1 * conj (g p.2)) = W.avg f * conj (W.avg g) := by
  rw [pair, avg_prod_mul _ _ f fun t => conj (g t)]
  --> ⊢ (W.avg f * { μ := W.μ, density := fun s => (starRingEnd ℂ) (W.density s), sigmaFinite := ⋯, integrable := ⋯ }.avg fun t => (starRingEnd ℂ) (g t)) = W.avg f * (starRingEnd ℂ) (W.avg g)
  simp only [avg, ← integral_conj, map_mul]

/-- Fubini's theorem, for a family that is bounded in `L¹`. -/
theorem integral_avg {ν : Measure Y} [SFinite ν] {F : X → Y → ℂ}
    (hF : Measurable fun p : X × Y => F p.1 p.2)
    (h : ∀ s, Integrable (F s) ν ∧ ∫ y, ‖F s y‖ ∂ν ≤ C) :
    Integrable (fun y => W.avg (F · y)) ν ∧ ∫ y, ‖W.avg (F · y)‖ ∂ν ≤ W.mass * C ∧
    ∫ y, W.avg (F · y) ∂ν = W.avg fun s => ∫ y, F s y ∂ν := by
  have h₁ := W.integrable.norm.mul_bdd (hF.norm.aestronglyMeasurable.integral_prod_right' (ν := ν))
    (.of_forall fun s =>
      (Real.norm_of_nonneg (integral_nonneg fun _ => norm_nonneg _)).trans_le (h s).2)
  --> h₁ : Integrable (fun x => ‖W.density x‖ * ∫ (y : Y), ‖F (x, y).1 (x, y).2‖ ∂ν) W.μ
  have hi : Integrable (fun p : X × Y => W.density p.1 * F p.1 p.2) (W.μ.prod ν) :=
    (integrable_prod_iff (W.integrable.1.comp_fst.fun_mul hF.aestronglyMeasurable)).2
      ⟨.of_forall fun s => (h s).1.const_mul (W.density s), by
        --> ⊢ Integrable (fun x => ∫ (y : Y), ‖W.density (x, y).1 * F (x, y).1 (x, y).2‖ ∂ν) W.μ
        simpa only [norm_mul, integral_const_mul] using h₁⟩
  refine ⟨hi.integral_prod_right,
    (integral_mono hi.integral_prod_right.norm
      hi.norm.integral_prod_right fun _ => norm_integral_le_integral_norm _).trans ?_, ?_⟩
  --> ⊢ ∫ (x : Y), ∫ (x_1 : X), ‖W.density (x_1, x).1 * F (x_1, x).1 (x_1, x).2‖ ∂W.μ ∂ν ≤ W.mass * C
  · rw [← integral_prod_symm _ hi.norm, integral_prod _ hi.norm, mass, ← integral_mul_const]
    --> ⊢ ∫ (x : X), ∫ (y : Y), ‖W.density (x, y).1 * F (x, y).1 (x, y).2‖ ∂ν ∂W.μ ≤ ∫ (a : X), ‖W.density a‖ * C ∂W.μ
    simp only [norm_mul, integral_const_mul]
    --> ⊢ ∫ (x : X), ‖W.density x‖ * ∫ (a : Y), ‖F x a‖ ∂ν ∂W.μ ≤ ∫ (a : X), ‖W.density a‖ * C ∂W.μ
    exact integral_mono h₁ (W.integrable.norm.mul_const C) fun s =>
      mul_le_mul_of_nonneg_left (h s).2 (norm_nonneg _)
  --> ⊢ ∫ (y : Y), W.avg fun x => F x y ∂ν = W.avg fun s => ∫ (y : Y), F s y ∂ν
  · simpa only [avg, integral_const_mul] using
      (integral_prod_symm _ hi).symm.trans (integral_prod _ hi)

/-- Fubini's theorem for bounded functions. -/
theorem integral_avg_of_bounded {ν : Measure Y} [IsFiniteMeasure ν] {F : X → Y → ℂ}
    (hF : Measurable fun p : X × Y => F p.1 p.2) (hC : ∀ s y, ‖F s y‖ ≤ C) :
    ∫ y, W.avg (F · y) ∂ν = W.avg fun s => ∫ y, F s y ∂ν :=
  (W.integral_avg hF fun s =>
    have h : Integrable (F s) ν :=
      .of_bound (hF.comp measurable_prodMk_left).aestronglyMeasurable C (.of_forall (hC s))
    ⟨h, integral_mono h.norm (integrable_const C) (hC s)⟩).2.2

theorem avg_pi_zero (W : Fin 0 → Weight X) (f : (Fin 0 → X) → ℂ) : (pi W).avg f = f ![] := by
  simp [avg, pi, Measure.pi_of_empty _ ![]]

theorem avg_pi_succ {N : ℕ} (W : Fin (N + 1) → Weight X) (f : (Fin (N + 1) → X) → ℂ) :
    (pi W).avg f = ((W 0).prod (pi (W ·.succ))).avg fun p => f (Matrix.vecCons p.1 p.2) := by
  simp only [avg, pi, prod]
  --> ⊢ (∫ (s : Fin (N + 1) → X), (∏ i, (W i).density (s i)) * f s ∂Measure.pi fun i => (W i).μ) = ∫ (s : X × (Fin N → X)), ((W 0).density s.1 * ∏ x, (W x.succ).density (s.2 x)) * f (Matrix.vecCons s.1 s.2) ∂(W 0).μ.prod (Measure.pi fun i => (W i.succ).μ)
  rw [← (measurePreserving_piFinSuccAbove (fun i => (W i).μ) 0).symm.integral_comp']
  --> ⊢ ∫ (x : X × (Fin N → X)), (∏ i, (W i).density ((MeasurableEquiv.piFinSuccAbove (fun i => X) 0).symm x i)) * f ((MeasurableEquiv.piFinSuccAbove (fun i => X) 0).symm x) ∂(W 0).μ.prod (Measure.pi fun j => (W (Fin.succAbove 0 j)).μ) = …
  simp [Fin.consEquiv, Matrix.vecCons, Fin.prod_univ_succ]

/-- Permuting the factors of a product. -/
theorem avg_pi_perm {N : ℕ} (W : Fin N → Weight X) (π : Equiv.Perm (Fin N)) (f : (Fin N → X) → ℂ) :
    (pi fun i => W (π i)).avg f = (pi W).avg fun s => f (s ∘ π) := by
  simp only [avg, pi]
  --> ⊢ (∫ (s : Fin N → X), (∏ x, (W (π x)).density (s x)) * f s ∂Measure.pi fun i => (W (π i)).μ) = ∫ (s : Fin N → X), (∏ i, (W i).density (s i)) * f (s ∘ ⇑π) ∂Measure.pi fun i => (W i).μ
  rw [← (measurePreserving_piCongrLeft (fun i => (W i).μ) π).symm.integral_comp']
  --> ⊢ (∫ (x : Fin N → X), (∏ x_1, (W (π x_1)).density ((MeasurableEquiv.piCongrLeft (fun i => X) π).symm x x_1)) * f ((MeasurableEquiv.piCongrLeft (fun i => X) π).symm x) ∂Measure.pi fun i => (W i).μ) = …
  exact integral_congr_ae (.of_forall fun s =>
    congrArg (· * f (s ∘ π)) (Equiv.prod_comp π fun i => (W i).density (s i)))

/-! ### Unitary weights -/

/-- A signed measure whose Fourier transform is constant is a multiple of the delta function. -/
private theorem integral_eq_of_fourier {μ : Measure X} {a : X → ℝ} (ha : Integrable a μ)
    {d : X → Space} (hd : Measurable d) (c : NNReal)
    (h : ∀ k, ∫ x, a x * Complex.exp (⟪d x, k⟫ * Complex.I) ∂μ = c)
    (φ : BoundedContinuousFunction Space ℂ) : ∫ x, a x * φ (d x) ∂μ = c * φ 0 := by
  -- Split it into a positive and a negative part, `ν - ν'`.
  have part {a : X → ℝ} (ha : Integrable a μ) :
      ∃ ν : Measure Space, IsFiniteMeasure ν ∧
        ∀ φ : BoundedContinuousFunction Space ℂ, Integrable (fun x => max (a x) 0 • φ (d x)) μ ∧
          ∫ y, φ y ∂ν = ∫ x, max (a x) 0 • φ (d x) ∂μ := by
    have := isFiniteMeasure_withDensity_ofReal ha.2
    --> this : IsFiniteMeasure (μ.withDensity fun x => ENNReal.ofReal (a x))
    refine ⟨(μ.withDensity fun x => .ofReal (a x)).map d, inferInstance, fun φ =>
      ⟨ha.pos_part.smul_bdd ‖φ‖ (φ.continuous.measurable.comp hd).aestronglyMeasurable
        (.of_forall fun _ => φ.norm_coe_le_norm _), ?_⟩⟩
    --> ⊢ ∫ (y : Space), φ y ∂Measure.map d (μ.withDensity fun x => ENNReal.ofReal (a x)) = ∫ (x : X), max (a x) 0 • φ (d x) ∂μ
    rw [integral_map hd.aemeasurable φ.continuous.aestronglyMeasurable]
    --> ⊢ (∫ (x : X), φ (d x) ∂μ.withDensity fun x => ENNReal.ofReal (a x)) = ∫ (x : X), max (a x) 0 • φ (d x) ∂μ
    exact integral_withDensity_eq_integral_smul₀ ha.aemeasurable.real_toNNReal _
  obtain ⟨ν, _, hν⟩ := part ha
  --> ν : Measure Space;  left✝ : IsFiniteMeasure ν
  --> hν : ∀ (φ : BoundedContinuousFunction Space ℂ), Integrable (fun x => max (a x) 0 • φ (d x)) μ ∧ ∫ (y : Space), φ y ∂ν = ∫ (x : X), max (a x) 0 • φ (d x) ∂μ
  obtain ⟨ν', _, hν'⟩ := part ha.neg
  -- The claim is `ν = ν' + c δ`. These are finite measures with the same characteristic function.
  --> ν' : Measure Space;  left✝ : IsFiniteMeasure ν'
  --> hν' : ∀ (φ : BoundedContinuousFunction Space ℂ), Integrable (fun x => max ((-a) x) 0 • φ (d x)) μ ∧ ∫ (y : Space), φ y ∂ν' = ∫ (x : X), max ((-a) x) 0 • φ (d x) ∂μ
  have key (φ : BoundedContinuousFunction Space ℂ) :
      ∫ y, φ y ∂ν = ∫ y, φ y ∂(ν' + c • .dirac 0) ↔ ∫ x, a x * φ (d x) ∂μ = c * φ 0 := by
    rw [integral_add_measure (φ.integrable _) (φ.integrable _), ← sub_eq_iff_eq_add', (hν φ).2,
      (hν' φ).2, ← integral_sub (hν φ).1 (hν' φ).1, integral_smul_nnreal_measure, integral_dirac]
    --> ⊢ ∫ (a_1 : X), max (a a_1) 0 • φ (d a_1) - max ((-a) a_1) 0 • φ (d a_1) ∂μ = c • φ 0 ↔ …
    simp only [← sub_smul, Pi.neg_apply, max_zero_sub_max_neg_zero_eq_self]
    --> ⊢ ∫ (a_1 : X), a a_1 • φ (d a_1) ∂μ = c • φ 0 ↔ ∫ (x : X), ↑(a x) * φ (d x) ∂μ = ↑↑c * φ 0
    simp only [NNReal.smul_def, Complex.real_smul]
  refine (key φ).1 (congrArg (integral · φ) (Measure.ext_of_charFun (funext fun k => ?_)))
  --> k : Space  ⊢ charFun ν k = charFun (ν' + c • Measure.dirac 0) k
  rw [charFun_eq_integral_innerProbChar, charFun_eq_integral_innerProbChar, key]
  --> ⊢ ∫ (x : X), ↑(a x) * (BoundedContinuousFunction.innerProbChar k) (d x) ∂μ = ↑↑c * (BoundedContinuousFunction.innerProbChar k) 0
  simp [BoundedContinuousFunction.innerProbChar_apply, h]

/-- The Fourier transform of `W` has modulus 1. -/
def IsUnitary (W : Weight Space) : Prop :=
  ∀ k, ‖W.avg fun s => Complex.exp (⟪s, k⟫ * Complex.I)‖ = 1

/-- The weight that does nothing. -/
noncomputable def delta : Weight Space := ⟨.dirac 0, fun _ => 1, integrable_const _⟩

theorem isUnitary_delta : delta.IsUnitary := fun _ => by simp [delta, avg]

theorem avg_pair_delta (f : Space × Space → ℂ) : delta.pair.avg f = f (0, 0) := by
  simp only [delta, pair, prod, avg, Measure.dirac_prod_dirac, integral_dirac, map_one, one_mul]

/-- **Unitarity in real space**: the autocorrelation of a unitary weight is the delta function. -/
theorem IsUnitary.avg_pair {W : Weight Space} (hW : W.IsUnitary) {φ : Space → ℂ} (hφ : Continuous φ)
    (hC : ∀ s, ‖φ s‖ ≤ C) : W.pair.avg (fun p => φ (p.1 - p.2)) = φ 0 := by
  -- For a plane wave, this is unitarity.
  let E (k : Space) (p : Space × Space) := Complex.exp (⟪p.1 - p.2, k⟫ * Complex.I)
  have h₁ (k) : W.pair.avg (E k) = 1 := by
    have h := W.avg_pair_mul (fun s => Complex.exp (⟪s, k⟫ * Complex.I))
      fun s => Complex.exp (⟪s, k⟫ * Complex.I)
    --> h : (W.pair.avg fun p => Complex.exp (↑⟪p.1, k⟫ * Complex.I) * (starRingEnd ℂ) (Complex.exp (↑⟪p.2, k⟫ * Complex.I))) = (W.avg fun s => Complex.exp (↑⟪s, k⟫ * Complex.I)) * (starRingEnd ℂ) (W.avg fun s => Complex.exp (↑⟪s, k⟫ * Complex.I))
    rw [Complex.mul_conj', hW k] at h
    --> h : (W.pair.avg fun p => Complex.exp (↑⟪p.1, k⟫ * Complex.I) * (starRingEnd ℂ) (Complex.exp (↑⟪p.2, k⟫ * Complex.I))) = ↑1 ^ 2
    simpa [E, ← Complex.exp_conj, ← Complex.exp_add, inner_sub_left, sub_mul,
      ← sub_eq_add_neg] using h
  generalize W.pair = V at h₁ ⊢
  --> V : Weight (Space × Space);  h₁ : ∀ (k : Space), V.avg (E k) = 1
  --> ⊢ (V.avg fun p => φ (p.1 - p.2)) = φ 0
  have h₂ (k) : ∫ p, conj (V.density p) * E k p ∂V.μ = 1 := by
    simpa [E, avg, ← integral_conj, ← Complex.exp_conj] using congrArg conj (h₁ (-k))
  have i₁ (k) := Integrable.of_integral_ne_zero ((h₁ k).trans_ne one_ne_zero)
  --> i₁ : ∀ (k : Space), Integrable (fun a => V.density a * E k a) V.μ
  have i₂ (k) := Integrable.of_integral_ne_zero ((h₂ k).trans_ne one_ne_zero)
  -- The real and the imaginary part of the weight are determined by their Fourier transforms.
  --> i₂ : ∀ (k : Space), Integrable (fun a => (starRingEnd ℂ) (V.density a) * E k a) V.μ
  have hre := integral_eq_of_fourier V.integrable.re measurable_sub 1
    (fun k => by
      --> k : Space
      --> ⊢ ∫ (x : Space × Space), ↑(RCLike.re (V.density x)) * Complex.exp (↑⟪x.1 - x.2, k⟫ * Complex.I) ∂V.μ = ↑↑1
      simp only [RCLike.re_to_complex, Complex.re_eq_add_conj, div_mul_eq_mul_div, add_mul]
      --> ⊢ ∫ (x : Space × Space), (V.density x * … + (starRingEnd ℂ) (V.density x) * Complex.exp (↑⟪x.1 - x.2, k⟫ * Complex.I)) / 2 ∂V.μ = ↑↑1
      rw [integral_div, integral_add (i₁ k) (i₂ k), h₂, ← avg, h₁]
      --> ⊢ (1 + 1) / 2 = ↑↑1
      norm_num)
    (.ofNormedAddCommGroup φ hφ C hC)
  --> hre : ∫ (x : Space × Space), ↑(RCLike.re (V.density x)) * (BoundedContinuousFunction.ofNormedAddCommGroup φ hφ C hC) (x.1 - x.2) ∂V.μ = ↑↑1 * (BoundedContinuousFunction.ofNormedAddCommGroup φ hφ C hC) 0
  have him := integral_eq_of_fourier V.integrable.im measurable_sub 0
    (fun k => by
      --> k : Space
      --> ⊢ ∫ (x : Space × Space), ↑(RCLike.im (V.density x)) * Complex.exp (↑⟪x.1 - x.2, k⟫ * Complex.I) ∂V.μ = ↑↑0
      simp only [RCLike.im_to_complex, Complex.im_eq_sub_conj, div_mul_eq_mul_div, sub_mul]
      --> ⊢ ∫ (x : Space × Space), (V.density x * … - (starRingEnd ℂ) (V.density x) * Complex.exp (↑⟪x.1 - x.2, k⟫ * Complex.I)) / (2 * Complex.I) ∂V.μ = ↑↑0
      rw [integral_div, integral_sub (i₁ k) (i₂ k), h₂, ← avg, h₁]
      --> ⊢ (1 - 1) / (2 * Complex.I) = ↑↑0
      norm_num)
    (.ofNormedAddCommGroup φ hφ C hC)
  --> him : ∫ (x : Space × Space), ↑(RCLike.im (V.density x)) * (BoundedContinuousFunction.ofNormedAddCommGroup φ hφ C hC) (x.1 - x.2) ∂V.μ = ↑↑0 * (BoundedContinuousFunction.ofNormedAddCommGroup φ hφ C hC) 0
  have hi {a : Space × Space → ℝ} (ha : Integrable a V.μ) :
      Integrable (fun p => a p * φ (p.1 - p.2)) V.μ :=
    ha.ofReal.mul_bdd (hφ.comp continuous_sub).aestronglyMeasurable (.of_forall fun _ => hC _)
  have h := integral_add (hi V.integrable.re) ((hi V.integrable.im).mul_const Complex.I)
  --> h : ∫ (a : Space × Space), ↑(RCLike.re (V.density a)) * φ (a.1 - a.2) + ↑(RCLike.im (V.density a)) * φ (a.1 - a.2) * Complex.I ∂V.μ = ∫ (a : Space × Space), ↑(RCLike.re (V.density a)) * φ (a.1 - a.2) ∂V.μ + ∫ (a : Space × Space), ↑(RCLike.im (V.density a)) * φ (a.1 - a.2) * Complex.I ∂V.μ
  rw [BoundedContinuousFunction.coe_ofNormedAddCommGroup] at hre him
  --> hre : ∫ (x : Space × Space), ↑(RCLike.re (V.density x)) * φ (x.1 - x.2) ∂V.μ = ↑↑1 * φ 0
  --> him : ∫ (x : Space × Space), ↑(RCLike.im (V.density x)) * φ (x.1 - x.2) ∂V.μ = ↑↑0 * φ 0
  rw [integral_mul_const, hre, him] at h
  --> h : … = ↑↑1 * φ 0 + ↑↑0 * φ 0 * Complex.I
  simpa [avg, mul_right_comm _ _ Complex.I, ← add_mul] using h

end Weight

end Jellium.Math

end Jellium.Math.Analysis.ComplexMeasure

section Jellium.Math.Analysis.Positive

/-!
# Positive kernels

A kernel `K x y` is positive semidefinite (`IsPSD`) if all its finite matrices are, as for the
covariance of a random field. The upper bound replaces a long-ranged correlation by a simpler one
that is larger in this sense.

The definition has only finite sums, but we need integrals. The kernels needn't be continuous, so we
approximate an integral by random samples, instead of by Riemann sums. `IsBdd` is the class of
bounded measurable functions, for which all these integrals exist.

## Main statement

* `IsPSD.avg_nonneg`: `0 ≤ ∬ W(s) W*(t) K(s, t)` for a bounded kernel and every finite complex
  measure `W`.
-/

open MeasureTheory Filter Topology
open scoped Shortcuts ComplexConjugate ComplexOrder

namespace Jellium.Math

variable {X Y S : Type}

/-- A bounded measurable function. -/
structure IsBdd [MeasurableSpace X] (f : X → ℂ) : Prop where
  measurable : Measurable f
  bounded : ∃ C, ∀ x, ‖f x‖ ≤ C

namespace IsBdd

variable [MeasurableSpace X] [MeasurableSpace Y] {f g : X → ℂ} {F : X × Y → ℂ}

theorem const (c : ℂ) : IsBdd fun _ : X => c := ⟨measurable_const, _, fun _ => le_rfl⟩

theorem comp (hf : IsBdd f) (h : Y → X) (hh : Measurable h := by fun_prop) :
    IsBdd fun y => f (h y) :=
  ⟨hf.measurable.comp hh, hf.bounded.imp fun _ h _ => h _⟩

theorem mul : IsBdd f → IsBdd g → IsBdd fun x => f x * g x := fun ⟨hf, _, hC⟩ ⟨hg, _, hD⟩ =>
  ⟨hf.mul hg, _, fun x => norm_mul_le_of_le (hC x) (hD x)⟩

theorem add : IsBdd f → IsBdd g → IsBdd fun x => f x + g x := fun ⟨hf, _, hC⟩ ⟨hg, _, hD⟩ =>
  ⟨hf.add hg, _, fun x => norm_add_le_of_le (hC x) (hD x)⟩

theorem sub : IsBdd f → IsBdd g → IsBdd fun x => f x - g x := fun ⟨hf, _, hC⟩ ⟨hg, _, hD⟩ =>
  ⟨hf.sub hg, _, fun x => norm_sub_le_of_le (hC x) (hD x)⟩

theorem conjugate (hf : IsBdd f) : IsBdd fun x => conj (f x) :=
  ⟨Complex.continuous_conj.measurable.comp hf.measurable,
    by simpa only [Complex.norm_conj] using hf.bounded⟩

theorem integrable_mul {μ : Measure X} (hf : IsBdd f) (hg : Integrable g μ) :
    Integrable (fun x => g x * f x) μ :=
  hf.bounded.elim fun _ h => hg.mul_bdd hf.measurable.aestronglyMeasurable (.of_forall h)

theorem avg (hF : IsBdd F) (W : Weight Y) : IsBdd fun x => W.avg fun y => F (x, y) := by
  obtain ⟨w, hw, he⟩ := W.integrable.1
  --> w : Y → ℂ;  hw : StronglyMeasurable w;  he : W.density =ᵐ[W.μ] w
  refine ⟨?_, hF.bounded.elim fun _ h => ⟨_, fun _ => W.norm_avg_le fun _ => h _⟩⟩
  --> ⊢ Measurable fun x => W.avg fun y => F (x, y)
  simp only [Weight.avg, fun x => integral_congr_ae (he.fun_mul (.refl _ fun y => F (x, y)))]
  --> ⊢ Measurable fun x => ∫ (a : Y), w a * F (x, a) ∂W.μ
  exact ((hw.comp_measurable measurable_snd).mul
    hF.measurable.stronglyMeasurable).integral_prod_right'.measurable

theorem avg_sub (hf : IsBdd f) (hg : IsBdd g) (W : Weight X) :
    W.avg (fun x => f x - g x) = W.avg f - W.avg g :=
  W.avg_sub hf.measurable hf.bounded.choose_spec hg.measurable hg.bounded.choose_spec

theorem avg_pair {F : X × X → ℂ} (hF : IsBdd F) (W : Weight X) :
    W.pair.avg F = W.avg fun s => conj (W.avg fun t => conj (F (s, t))) := by
  rw [Weight.pair, Weight.avg_prod _ _ hF.measurable hF.bounded.choose_spec]
  --> ⊢ (W.avg fun s => { μ := W.μ, density := fun s => (starRingEnd ℂ) (W.density s), sigmaFinite := ⋯, integrable := ⋯ }.avg fun t => F (s, t)) = …
  simp only [Weight.avg, ← integral_conj, map_mul, Complex.conj_conj]

/-- A continuous function of a bounded function is bounded. -/
theorem map (hf : IsBdd f) (φ : ℂ → ℂ) (hφ : Continuous φ := by fun_prop) :
    IsBdd fun x => φ (f x) :=
  let ⟨C, hC⟩ := hf.bounded
  ⟨hφ.measurable.comp hf.measurable,
    ((isCompact_closedBall 0 C).exists_bound_of_continuousOn hφ.continuousOn).imp
      fun _ h x => h _ (mem_closedBall_zero_iff.2 (hC x))⟩

theorem finset_sum {ι : Type} {s : Finset ι} {f : ι → X → ℂ} (h : ∀ i ∈ s, IsBdd (f i)) :
    IsBdd fun x => ∑ i ∈ s, f i x :=
  Finset.sum_fn s f ▸ s.sum_induction f IsBdd (fun _ _ => .add) (.const 0) h

theorem sum {ι : Type} [Fintype ι] {f : ι → X → ℂ} (hf : ∀ i, IsBdd (f i)) :
    IsBdd fun x => ∑ i, f i x :=
  finset_sum fun i _ => hf i

theorem avg_add_mul (hf : IsBdd f) (hg : IsBdd g) (W : Weight X) (c : ℂ) :
    W.avg (fun x => f x + c * g x) = W.avg f + c * W.avg g := by
  have h := hf.avg_sub ((const (-c)).mul hg) W
  --> h : (W.avg fun x => f x - -c * g x) = W.avg f - W.avg fun x => -c * g x
  rw [W.avg_const_mul] at h
  --> h : (W.avg fun x => f x - -c * g x) = W.avg f - -c * W.avg g
  simpa only [neg_mul, sub_neg_eq_add] using h

end IsBdd

/-- A positive semidefinite kernel. -/
structure IsPSD (K : X → X → ℂ) : Prop where
  nonneg {ι : Type} [Fintype ι] (c : ι → ℂ) (x : ι → X) :
    0 ≤ ∑ i, ∑ j, c i * conj (c j) * K (x i) (x j)

namespace IsPSD

variable {K L : X → X → ℂ}

theorem congr (hK : IsPSD K) (h : ∀ x y, K x y = L x y) : IsPSD L := funext₂ h ▸ hK

theorem comp (hK : IsPSD K) (f : Y → X) : IsPSD fun x y => K (f x) (f y) :=
  ⟨fun c x => hK.nonneg c (f ∘ x)⟩

theorem add (hK : IsPSD K) (hL : IsPSD L) : IsPSD fun x y => K x y + L x y :=
  ⟨fun c x => by
    --> ⊢ 0 ≤ ∑ i, ∑ j, c i * (starRingEnd ℂ) (c j) * (K (x i) (x j) + L (x i) (x j))
    simpa only [mul_add, Finset.sum_add_distrib] using add_nonneg (hK.nonneg c x) (hL.nonneg c x)⟩

theorem const_mul (hK : IsPSD K) {a : ℝ} (ha : 0 ≤ a) : IsPSD fun x y => a * K x y :=
  ⟨fun c x => by
    --> ⊢ 0 ≤ ∑ i, ∑ j, c i * (starRingEnd ℂ) (c j) * (↑a * K (x i) (x j))
    simpa only [mul_left_comm _ (a : ℂ), ← Finset.mul_sum] using
      mul_nonneg (Complex.zero_le_real.2 ha) (hK.nonneg c x)⟩

theorem scale (hK : IsPSD K) (f : X → ℂ) : IsPSD fun x y => f x * conj (f y) * K x y :=
  ⟨fun c x => (hK.nonneg (fun i => c i * f (x i)) x).trans_eq <|
    Finset.sum_congr rfl fun _ _ => Finset.sum_congr rfl fun _ _ => by rw [map_mul]; /-> ⊢ c x✝³ * f (x x✝³) * ((starRingEnd ℂ) (c x✝¹) * (starRingEnd ℂ) (f (x x✝¹))) * K (x x✝³) (x x✝¹) = c x✝³ * (starRingEnd ℂ) (c x✝¹) * (f (x x✝³) * (starRingEnd ℂ) (f (x x✝¹)) * K (x x✝³) (x x✝¹)) -/ ring⟩

/-- Kernels of rank one are positive. -/
theorem rankOne (f : X → ℂ) : IsPSD fun x y => f x * conj (f y) :=
  ⟨fun c x => (mul_star_self_nonneg (∑ i, c i * f (x i))).trans_eq <| by
    --> ⊢ (∑ i, c i * f (x i)) * star (∑ i, c i * f (x i)) = ∑ i, ∑ j, c i * (starRingEnd ℂ) (c j) * (f (x i) * (starRingEnd ℂ) (f (x j)))
    simp only [Complex.star_def, map_sum, map_mul, Finset.sum_mul_sum,
      mul_mul_mul_comm (c _) (f _)]⟩

theorem of_tendsto {l : Filter S} [l.NeBot] {K' : S → X → X → ℂ} (h : ∀ᶠ n in l, IsPSD (K' n))
    (hlim : ∀ x y, Tendsto (K' · x y) l (𝓝 (K x y))) : IsPSD K :=
  ⟨fun c x => ge_of_tendsto
    (tendsto_finsetSum _ fun _ _ => tendsto_finsetSum _ fun _ _ => (hlim _ _).const_mul _)
    (h.mono fun _ h => h.nonneg c x)⟩

theorem diag (hK : IsPSD K) (x : X) : 0 ≤ K x x := by simpa using hK.nonneg ![1] ![x]

/-- The quadratic form of a positive kernel at two points, with the coefficients `1` and `c`. -/
theorem two (hK : IsPSD K) (x y : X) (c : ℂ) :
    0 ≤ K x x + conj c * K x y + (c * K y x + c * conj c * K y y) := by
  simpa using hK.nonneg ![1, c] ![x, y]

/-- A positive kernel is Hermitian. -/
theorem conj_eq (hK : IsPSD K) (x y : X) : conj (K x y) = K y x := by
  have h (c) := (hK.two x y c).2
  --> h : ∀ (c : ℂ), Complex.im 0 = (K x x + (starRingEnd ℂ) c * K x y + (c * K y x + c * (starRingEnd ℂ) c * K y y)).im
  have h₁ := h 1
  --> h₁ : Complex.im 0 = (K x x + (starRingEnd ℂ) 1 * K x y + (1 * K y x + 1 * (starRingEnd ℂ) 1 * K y y)).im
  have h₂ := h .I
  --> h₂ : Complex.im 0 = (K x x + (starRingEnd ℂ) Complex.I * K x y + (Complex.I * K y x + Complex.I * (starRingEnd ℂ) Complex.I * K y y)).im
  norm_num [← (hK.diag _).2] at h₁ h₂
  --> h₁ : 0 = (K x y).im + (K y x).im;  h₂ : 0 = -(K x y).re + (K y x).re
  exact Complex.ext (by rw [Complex.conj_re]; linarith) (by rw [Complex.conj_im]; /-> ⊢ -(K x y).im = (K y x).im -/ linarith)

/-- The Cauchy-Schwarz inequality. -/
theorem norm_sq_le (hK : IsPSD K) (x y : X) : ‖K x y‖ ^ 2 ≤ (K x x).re * (K y y).re := by
  obtain ⟨u, hu, h⟩ := Complex.exists_norm_eq_mul_self (K x y)
  --> u : ℂ;  hu : ‖u‖ = 1;  h : ↑‖K x y‖ = u * K x y
  have := discrim_le_zero (a := (K y y).re) (b := 2 * ‖K x y‖) (c := (K x x).re) fun t => by
    --> t : ℝ  ⊢ 0 ≤ (K y y).re * (t * t) + 2 * ‖K x y‖ * t + (K x x).re
    have h₂ := (hK.two x y (t * conj u)).1
    --> h₂ : Complex.re 0 ≤ (K x x + (starRingEnd ℂ) (↑t * (starRingEnd ℂ) u) * K x y + (↑t * (starRingEnd ℂ) u * K y x + ↑t * (starRingEnd ℂ) u * (starRingEnd ℂ) (↑t * (starRingEnd ℂ) u) * K y y)).re
    rw [Complex.mul_conj', ← hK.conj_eq x y, map_mul, mul_assoc, mul_assoc, ← map_mul,
      Complex.conj_conj, ← h] at h₂
    --> h₂ : Complex.re 0 ≤ (K x x + (starRingEnd ℂ) ↑t * ↑‖K x y‖ + (↑t * (starRingEnd ℂ) ↑‖K x y‖ + ↑‖↑t * (starRingEnd ℂ) u‖ ^ 2 * K y y)).re
    norm_num [hu, ← Complex.ofReal_pow] at h₂
    --> h₂ : 0 ≤ (K x x).re + t * ‖K x y‖ + (t * ‖K x y‖ + t ^ 2 * (K y y).re)
    linarith
  --> this : discrim (K y y).re (2 * ‖K x y‖) (K x x).re ≤ 0
  rw [discrim] at this
  --> this : (2 * ‖K x y‖) ^ 2 - 4 * (K y y).re * (K x x).re ≤ 0
  linarith

variable [MeasurableSpace S]

/-- A bounded positive kernel has a nonnegative mean over two independent points. -/
theorem integral_nonneg {K : S → S → ℂ} (hK : IsPSD K) (hb : IsBdd fun p : S × S => K p.1 p.2)
    (μ : Measure S) [IsProbabilityMeasure μ] : 0 ≤ ∫ p, K p.1 p.2 ∂μ.prod μ := by
  obtain ⟨hm, C, hC⟩ := hb
  --> hm : Measurable fun p => K p.1 p.2;  C : ℝ;  hC : ∀ (x : S × S), ‖K x.1 x.2‖ ≤ C
  set A := ∫ p, K p.1 p.2 ∂μ.prod μ
  -- Average `K` over all pairs of `n` independent samples. The diagonal has the weight `1 / n`.
  --> ⊢ 0 ≤ A
  refine (ge_of_tendsto ((tendsto_const_div_atTop_nhds_zero_nat (∫ s, K s s ∂μ - A)).const_add A)
    ((eventually_ne_atTop 0).mono fun n hn => ?_)).trans_eq (add_zero A)
  --> n : ℕ;  hn : n ≠ 0  ⊢ 0 ≤ A + (∫ (s : S), K s s ∂μ - A) / ↑n
  have hev := measurePreserving_eval fun _ : Fin n => μ
  --> hev : ∀ (i : Fin n), MeasurePreserving (Function.eval i) (Measure.pi fun x => μ) μ
  have h (i j : Fin n) :
      ∫ z, K (z i) (z j) ∂.pi (fun _ => μ) = A + if i = j then ∫ s, K s s ∂μ - A else 0 := by
    split_ifs with h
    --> h : i = j
    --> ⊢ (∫ (z : Fin n → S), K (z i) (z j) ∂Measure.pi fun x => μ) = A + (∫ (s : S), K s s ∂μ - A)
    · rw [h, add_sub_cancel]
      --> ⊢ (∫ (z : Fin n → S), K (z j) (z j) ∂Measure.pi fun x => μ) = ∫ (s : S), K s s ∂μ
      exact integral_comp_eval (μ := fun _ => μ) (f := fun s => K s s)
        (Measurable.aestronglyMeasurable (by fun_prop))
    --> h : ¬i = j  ⊢ (∫ (z : Fin n → S), K (z i) (z j) ∂Measure.pi fun x => μ) = A + 0
    · have hp := ((ProbabilityTheory.iIndepFun_pi (μ := fun _ => μ)
        fun _ => aemeasurable_id').indepFun h).map_prod_eq_prod_map_map
        (hev i).aemeasurable (hev j).aemeasurable
      --> hp : Measure.map (fun ω => (Function.eval i ω, Function.eval j ω)) (Measure.pi fun x => μ) = (Measure.map (Function.eval i) (Measure.pi fun x => μ)).prod (Measure.map (Function.eval j) (Measure.pi fun x => μ))
      rw [(hev i).2, (hev j).2] at hp
      --> hp : Measure.map (fun ω => (Function.eval i ω, Function.eval j ω)) (Measure.pi fun x => μ) = μ.prod μ
      simp only [add_zero, A, ← hp,
        integral_map ((hev i).1.prodMk (hev j).1).aemeasurable hm.aestronglyMeasurable]
  -- For each draw of the samples, that average is nonnegative.
  --> h : ∀ (i j : Fin n), (∫ (z : Fin n → S), K (z i) (z j) ∂Measure.pi fun x => μ) = A + if i = j then ∫ (s : S), K s s ∂μ - A else 0
  have h₀ := MeasureTheory.integral_nonneg (μ := .pi fun _ : Fin n => μ)
    fun z => hK.nonneg (fun _ => (n : ℂ)⁻¹) z
  --> h₀ : 0 ≤ ∫ (x : Fin n → S), ∑ i, ∑ j, (↑n)⁻¹ * (starRingEnd ℂ) (↑n)⁻¹ * K (x i) (x j) ∂Measure.pi fun x => μ
  simp only [← Fintype.sum_prod_type'] at h₀
  --> h₀ : 0 ≤ ∫ (x : Fin n → S), ∑ x_1, (↑n)⁻¹ * (starRingEnd ℂ) (↑n)⁻¹ * K (x x_1.1) (x x_1.2) ∂Measure.pi fun x => μ
  rw [integral_finsetSum _ fun p _ =>
    .const_mul (.of_bound (Measurable.aestronglyMeasurable (by fun_prop)) C
      (.of_forall fun z : Fin n → S => hC (z p.1, z p.2))) _] at h₀
  --> h₀ : 0 ≤ ∑ i, ∫ (a : Fin n → S), (↑n)⁻¹ * (starRingEnd ℂ) (↑n)⁻¹ * K (a i.1) (a i.2) ∂Measure.pi fun x => μ
  simp only [integral_const_mul, h, ← Finset.mul_sum, Fintype.sum_prod_type, Finset.sum_add_distrib,
    Fintype.sum_ite_eq, Fin.sum_const, nsmul_eq_mul, map_inv₀, map_natCast] at h₀
  --> h₀ : 0 ≤ (↑n)⁻¹ * (↑n)⁻¹ * (↑n * (↑n * A) + ↑n * (∫ (s : S), K s s ∂μ - A))
  exact h₀.trans_eq (by field)

/-- Positivity extends from finite sums to complex measures. -/
theorem avg_nonneg {K : S → S → ℂ} (hK : IsPSD K) (hb : IsBdd fun p : S × S => K p.1 p.2)
    (W : Weight S) : 0 ≤ W.pair.avg fun p => K p.1 p.2 := by
  -- Write the weight as a phase times its total variation `ν`.
  obtain ⟨w, hw, he⟩ := W.integrable.aemeasurable
  --> w : S → ℂ;  hw : Measurable w;  he : W.density =ᵐ[W.μ] w
  obtain ⟨ν, hν⟩ : ∃ ν, ν = W.μ.withDensity (‖w ·‖ₑ) := ⟨_, rfl⟩
  have : IsFiniteMeasure ν := hν ▸ isFiniteMeasure_withDensity (W.integrable.congr he).2.ne
  have hW (f) : W.avg f = ∫ s, w s / ‖w s‖ * f s ∂ν := by
    rw [hν, integral_withDensity_eq_integral_toReal_smul hw.enorm (by simp)]
    --> ⊢ W.avg f = ∫ (x : S), ‖w x‖ₑ.toReal • (w x / ↑‖w x‖ * f x) ∂W.μ
    refine integral_congr_ae (he.mono fun s h => ?_)
    --> s : S;  h : W.density s = w s
    --> ⊢ (fun s => W.density s * f s) s = (fun x => ‖w x‖ₑ.toReal • (w x / ↑‖w x‖ * f x)) s
    by_cases h₀ : w s = 0 <;> simp [h, h₀, ← mul_assoc, mul_div_cancel₀]
  rw [hb.avg_pair]
  --> ⊢ 0 ≤ W.avg fun s => (starRingEnd ℂ) (W.avg fun t => (starRingEnd ℂ) (K (s, t).1 (s, t).2))
  rcases eq_zero_or_neZero ν with rfl | _
  --> hν : 0 = W.μ.withDensity fun x => ‖w x‖ₑ;  this : IsFiniteMeasure 0
  --> hW : ∀ (f : S → ℂ), W.avg f = ∫ (s : S), w s / ↑‖w s‖ * f s ∂0
  · simp [hW]
  -- The kernel stays positive with those phases, and `ν` is a multiple of a probability measure.
  --> h✝ : NeZero ν
  have hu : IsBdd fun s => w s / ‖w s‖ :=
    ⟨by fun_prop, 1, fun s => by simpa using div_self_le_one _⟩
  have hL := ((hu.comp Prod.fst).mul (hu.comp Prod.snd).conjugate).mul hb
  --> hL : IsBdd fun x => w x.1 / ↑‖w x.1‖ * (starRingEnd ℂ) (w x.2 / ↑‖w x.2‖) * K x.1 x.2
  have h := (hK.scale fun s => w s / ‖w s‖).integral_nonneg hL ((ν .univ)⁻¹ • ν)
  --> h : 0 ≤ ∫ (p : S × S), w p.1 / ↑‖w p.1‖ * (starRingEnd ℂ) (w p.2 / ↑‖w p.2‖) * K p.1 p.2 ∂((ν Set.univ)⁻¹ • ν).prod ((ν Set.univ)⁻¹ • ν)
  rw [integral_prod _ (by simpa only [one_mul] using hL.integrable_mul (integrable_const 1))] at h
  --> h : 0 ≤ ∫ (x : S), ∫ (y : S), w (x, y).1 / ↑‖w (x, y).1‖ * (starRingEnd ℂ) (w (x, y).2 / ↑‖w (x, y).2‖) * K (x, y).1 (x, y).2 ∂(ν Set.univ)⁻¹ • ν ∂(ν Set.univ)⁻¹ • ν
  simp only [hW, ← integral_conj, map_mul, Complex.conj_conj, ← integral_const_mul, ← mul_assoc]
  --> ⊢ 0 ≤ ∫ (s : S), ∫ (a : S), w s / ↑‖w s‖ * (starRingEnd ℂ) (w a / ↑‖w a‖) * K s a ∂ν ∂ν
  simp only [← measure_smul_average ν, average, integral_smul]
  --> ⊢ 0 ≤ ν.real Set.univ • ν.real Set.univ • ∫ (a : S), ∫ (a_1 : S), w a / ↑‖w a‖ * (starRingEnd ℂ) (w a_1 / ↑‖w a_1‖) * K a a_1 ∂(ν Set.univ)⁻¹ • ν ∂(ν Set.univ)⁻¹ • ν
  exact smul_nonneg measureReal_nonneg (smul_nonneg measureReal_nonneg h)

/-- An integral of positive kernels is positive. -/
theorem integral {μ : Measure S} {K : X → X → S → ℂ} (hK : ∀ s, IsPSD (K · · s))
    (hi : ∀ x y, Integrable (K x y) μ) : IsPSD fun x y => ∫ s, K x y s ∂μ :=
  ⟨fun c x => (MeasureTheory.integral_nonneg (μ := μ) fun s => (hK s).nonneg c x).trans_eq <| by
    --> ⊢ ∫ (x_1 : S), ∑ i, ∑ j, c i * (starRingEnd ℂ) (c j) * K (x i) (x j) x_1 ∂μ = ∑ i, ∑ j, c i * (starRingEnd ℂ) (c j) * ∫ (s : S), K (x i) (x j) s ∂μ
    simp only [← Fintype.sum_prod_type', ← integral_const_mul]
    --> ⊢ ∫ (x_1 : S), ∑ x_2, c x_2.1 * (starRingEnd ℂ) (c x_2.2) * K (x x_2.1) (x x_2.2) x_1 ∂μ = ∑ x_1, ∫ (a : S), c x_1.1 * (starRingEnd ℂ) (c x_1.2) * K (x x_1.1) (x x_1.2) a ∂μ
    exact integral_finsetSum _ fun _ _ => (hi _ _).const_mul _⟩

end IsPSD

/-- A Gaussian wave packet. -/
noncomputable def wavePacket (q : Space) (a : ℝ) (x : Space) : ℂ := fourierWave q x * gaussian a x

theorem norm_wavePacket (q : Space) (a : ℝ) (x : Space) : ‖wavePacket q a x‖ = gaussian a x := by
  rw [wavePacket, norm_mul, norm_fourierWave, norm_gaussian, one_mul]

/-- Wave packets are bounded and integrable. -/
theorem isBdd_wavePacket (q : Space) {a : ℝ} (ha : 0 < a) :
    IsBdd (wavePacket q a) ∧ Integrable (wavePacket q a) :=
  ⟨⟨Continuous.measurable (by unfold wavePacket; fun_prop), 1,
      fun x => (norm_wavePacket q a x).trans_le (gaussian_le_one ha.le x)⟩,
    integrable_fourierWave_mul (integrable_gaussian ha).ofReal⟩

/-- A kernel stays positive if we extend it by zero. -/
theorem isPSD_ite {p : X → Prop} [DecidablePred p] {K : X → X → ℂ}
    (h : IsPSD fun x y : Subtype p => K x y) :
    IsPSD fun x y => if p x ∧ p y then K x y else 0 := by
  by_cases! some : ∃ o, p o
  --> some : ∃ o, p o
  · obtain ⟨o, ho⟩ := some
    --> o : X;  ho : p o
    refine ((h.comp fun x => if hx : p x then ⟨x, hx⟩ else ⟨o, ho⟩).scale
      (if p · then 1 else 0)).congr fun x y => ?_
    --> x y : X
    --> ⊢ (if p x then 1 else 0) * (starRingEnd ℂ) (if p y then 1 else 0) * K ↑(if hx : p x then ⟨x, hx⟩ else ⟨o, ho⟩) ↑(if hx : p y then ⟨y, hx⟩ else ⟨o, ho⟩) = if p x ∧ p y then K x y else 0
    by_cases hx : p x <;> by_cases hy : p y <;> simp [hx, hy]
  --> some : ∀ (o : X), ¬p o
  · exact ⟨by simp [some]⟩

end Jellium.Math

end Jellium.Math.Analysis.Positive

section Jellium.Math.Analysis.Cis

/-!
# The phase of a real angle

`cis t` is short for `cos t + i sin t`. We write most phases in this form, so that their angles stay
real numbers.
-/

open scoped Shortcuts ComplexConjugate

namespace Jellium.Math

/-- The phase `exp (i t)`. -/
noncomputable def cis (t : ℝ) : ℂ := Complex.exp (t * Complex.I)

@[simp]
theorem norm_cis (t : ℝ) : ‖cis t‖ = 1 := Complex.norm_exp_ofReal_mul_I t

@[simp]
theorem cis_zero : cis 0 = 1 := by simp [cis]

theorem cis_add (s t : ℝ) : cis (s + t) = cis s * cis t := by
  simp only [cis, Complex.ofReal_add, add_mul, Complex.exp_add]

theorem conj_cis (t : ℝ) : conj (cis t) = cis (-t) := by simp [cis, ← Complex.exp_conj]

@[fun_prop]
theorem continuous_cis : Continuous cis := by unfold cis; fun_prop

theorem norm_cis_sub_one_le (t : ℝ) : ‖cis t - 1‖ ≤ |t| := by
  rw [cis, mul_comm]; exact Real.norm_exp_I_mul_ofReal_sub_one_le

/-- A chord is shorter than its arc. -/
theorem norm_cis_sub_cis_le (a b : ℝ) : ‖cis a - cis b‖ ≤ |a - b| := by
  rw [show cis a - cis b = (cis (a - b) - 1) * cis b by simp [cis, sub_mul, ← Complex.exp_add]]
  --> ⊢ ‖(cis (a - b) - 1) * cis b‖ ≤ |a - b|
  simpa using norm_cis_sub_one_le _

end Jellium.Math

end Jellium.Math.Analysis.Cis

section Jellium.Math.Analysis.Calculus

/-!
# Some derivatives and convolutions

These are the derivative of the error function, Taylor's theorem with a bound on its remainder, and
the integral and the Fourier transform of a convolution.
-/

open MeasureTheory Real
open Finset (range smul_sum sum_range_succ')
open scoped Shortcuts ComplexConjugate Nat

namespace Jellium.Math

section

variable {f f' : Space → ℝ}

/-- The integral of a convolution is the product of the integrals. -/
theorem integral_convolve (hf : Integrable f) (hf' : Integrable f') :
    Integrable (fun r => ∫ z, f z * f' (z - r)) ∧
    ∫ r, ∫ z, f z * f' (z - r) = (∫ z, f z) * ∫ z, f' z := by
  have h := And.intro (hf.integrable_convolution (.mul ℝ ℝ) hf'.comp_neg)
    (integral_convolution (.mul ℝ ℝ) hf hf'.comp_neg)
  --> h : Integrable (convolution f (fun t => f' (-t)) (ContinuousLinearMap.mul ℝ ℝ) volume) volume ∧ ∫ (x : Space), convolution f (fun t => f' (-t)) (ContinuousLinearMap.mul ℝ ℝ) volume x = ((ContinuousLinearMap.mul ℝ ℝ) (∫ (x : Space), f x)) (∫ (x : Space), f' (-x))
  unfold convolution at h
  --> h : Integrable (fun x => ∫ (t : Space), ((ContinuousLinearMap.mul ℝ ℝ) (f t)) ((fun t => f' (-t)) (x - t))) volume ∧ ∫ (x : Space) (t : Space), ((ContinuousLinearMap.mul ℝ ℝ) (f t)) ((fun t => f' (-t)) (x - t)) = …
  simpa only [ContinuousLinearMap.mul_apply', neg_sub, integral_neg_eq_self] using h

theorem hasDerivAt_erf (x : ℝ) : HasDerivAt Numerics.erf (2 / √π * exp (-x ^ 2)) x := …  -- left out, as it's much like another proof

end

section

variable {s : Set ℝ} {x y t M : ℝ} {N : ℕ}

/-- Taylor's theorem, for a chain of derivatives. -/
theorem norm_sub_taylor_le {F : ℕ → ℝ → ℂ} (h : ∀ k < N, ∀ t, HasDerivAt (F k) (F (k + 1) t) t)
    (hs : Convex ℝ s) (hx : x ∈ s) (hy : y ∈ s) (last : ∀ t ∈ s, ‖F N t‖ ≤ M) :
    ‖F 0 y - ∑ k ∈ range N, ((y - x) ^ k / k !) • F k x‖ ≤ |y - x| ^ N / N ! * M := by
  induction N generalizing F y with
  --> h : ∀ k < 0, ∀ (t : ℝ), HasDerivAt (F k) (F (k + 1) t) t;  last : ∀ t ∈ s, ‖F 0 t‖ ≤ M
  --> ⊢ ‖F 0 y - ∑ k ∈ range 0, ((y - x) ^ k / ↑k !) • F k x‖ ≤ |y - x| ^ 0 / ↑0! * M
  | zero => simpa using last y hy
  | succ N ih =>
    --> ih : ∀ {y : ℝ} {F : ℕ → ℝ → ℂ}, (∀ k < N, ∀ (t : ℝ), HasDerivAt (F k) (F (k + 1) t) t) → y ∈ s → (∀ t ∈ s, ‖F N t‖ ≤ M) → ‖F 0 y - ∑ k ∈ range N, ((y - x) ^ k / ↑k !) • F k x‖ ≤ |y - x| ^ N / ↑N ! * M
    --> h : ∀ k < N + 1, ∀ (t : ℝ), HasDerivAt (F k) (F (k + 1) t) t;  last : ∀ t ∈ s, ‖F (N + 1) t‖ ≤ M
    --> ⊢ ‖F 0 y - ∑ k ∈ range (N + 1), ((y - x) ^ k / ↑k !) • F k x‖ ≤ |y - x| ^ (N + 1) / ↑(N + 1)! * M
    have power (d θ : ℝ) (k : ℕ) :
        HasDerivAt (fun θ => (θ * d) ^ (k + 1) / (k + 1)!) (d * ((θ * d) ^ k / k !)) θ :=
      (((hasDerivAt_mul_const d).pow _).div_const _).congr_deriv
        (by simp [Nat.factorial_succ, field])
    have rest (θ : ℝ) :=
      ((h 0 N.succ_pos _).scomp θ ((hasDerivAt_mul_const (y - x)).const_add x)).sub
        ((HasDerivAt.fun_sum (u := range N) fun k _ =>
          (power (y - x) θ k).smul_const (F (k + 1) x)).add_const (F 0 x))
    --> rest : ∀ (θ : ℝ), HasDerivAt ((F 0 ∘ fun x_1 => x + x_1 * (y - x)) - fun x_1 => ∑ i ∈ range N, ((x_1 * (y - x)) ^ (i + 1) / ↑(i + 1)!) • F (i + 1) x + F 0 x) ((y - x) • F (0 + 1) (x + θ * (y - x)) - ∑ i ∈ range N, ((y - x) * ((θ * (y - x)) ^ i / ↑i !)) • F (i + 1) x) θ
    have key := image_norm_le_of_norm_deriv_right_le_deriv_boundary (a := 0) (b := 1)
      (HasDerivAt.continuousOn fun θ _ => rest θ) (fun θ _ => (rest θ).hasDerivWithinAt) (by simp)
      (fun θ => (power |y - x| θ N).mul_const M) (fun θ hθ => by
        --> θ : ℝ;  hθ : θ ∈ Set.Ico 0 1
        --> ⊢ ‖(y - x) • F (0 + 1) (x + θ * (y - x)) - ∑ i ∈ range N, ((y - x) * ((θ * (y - x)) ^ i / ↑i !)) • F (i + 1) x‖ ≤ |y - x| * ((θ * |y - x|) ^ N / ↑N !) * M
        have := ih (F := fun k => F (k + 1)) (fun k hk => h _ (by omega))
          (hs.add_smul_sub_mem hx hy ⟨hθ.1, hθ.2.le⟩) last
        --> this : ‖F (0 + 1) (x + θ • (y - x)) - ∑ k ∈ range N, ((x + θ • (y - x) - x) ^ k / ↑k !) • F (k + 1) x‖ ≤ |x + θ • (y - x) - x| ^ N / ↑N ! * M
        simp only [mul_smul, ← smul_sum, ← smul_sub, norm_smul, mul_assoc]
        --> ⊢ ‖y - x‖ * ‖F (0 + 1) (x + θ * (y - x)) - ∑ x_1 ∈ range N, ((θ * (y - x)) ^ x_1 / ↑x_1 !) • F (x_1 + 1) x‖ ≤ |y - x| * ((θ * |y - x|) ^ N / ↑N ! * M)
        exact mul_le_mul_of_nonneg_left (by simpa [abs_of_nonneg hθ.1] using this) (abs_nonneg _))
      ⟨zero_le_one, le_rfl⟩
    --> key : ‖((F 0 ∘ fun x_1 => x + x_1 * (y - x)) - fun x_1 => ∑ i ∈ range N, ((x_1 * (y - x)) ^ (i + 1) / ↑(i + 1)!) • F (i + 1) x + F 0 x) 1‖ ≤ (1 * |y - x|) ^ (N + 1) / ↑(N + 1)! * M
    simpa [sum_range_succ'] using key

end

section

variable {f g : Space → ℂ} {q : Space}

/-- The convolution theorem, for the cross-correlation of two integrable functions. -/
theorem hat_convolve (hf : Integrable f) (hg : Integrable g) :
    Integrable (fun r => ∫ z, f z * g (z - r)) ∧
    ∀ q, hat (fun r => ∫ z, f z * g (z - r)) q = hat f q * hat g (-q) := by
  have e : (fun r => ∫ z, f z * g (z - r)) = convolution f (fun z => g (-z)) (.mul ℂ ℂ) := by
    ext; /-> x✝ : Space  ⊢ ∫ (z : Space), f z * g (z - x✝) = convolution f (fun z => g (-z)) (ContinuousLinearMap.mul ℂ ℂ) volume x✝ -/ simp [convolution]
  simp only [e, ← hat_comp_neg]
  --> ⊢ Integrable (convolution f (fun z => g (-z)) (ContinuousLinearMap.mul ℂ ℂ) volume) volume ∧ ∀ (q : Space), hat (convolution f (fun z => g (-z)) (ContinuousLinearMap.mul ℂ ℂ) volume) q = hat f q * hat (fun z => g (-z)) q
  simp only [hat_eq_fourier, fourier_mul_convolution_eq hf hg.comp_neg, implies_true, and_true]
  --> ⊢ Integrable (convolution f (fun z => g (-z)) (ContinuousLinearMap.mul ℂ ℂ) volume) volume
  exact hf.integrable_convolution _ hg.comp_neg

end

end Jellium.Math

end Jellium.Math.Analysis.Calculus

section Jellium.Math.Analysis.Schur

/-!
# The algebra of positive kernels

Gram kernels are positive. So are products, exponentials and determinants of positive kernels.

Here a product is pointwise, `K x y * L x y`. If `K` is the overlap of one-particle states, then
these are the overlaps of their tensor products, of coherent states of bosons, and of Slater
determinants.

## Main statements

* `IsPSD.mul` is Schur's product theorem.
* `IsPSD.det`: the determinant of `K (x b) (y a)` is a positive kernel in the tuples `x` and `y`.
-/

open MeasureTheory Finset
open scoped Shortcuts ComplexConjugate ComplexOrder ComplexInnerProductSpace

namespace Jellium.Math

variable {X Y ι : Type} {K L : X → X → ℂ} {m : ℝ}

/-- A Gram kernel stays positive when the projection on one vector is removed. -/
theorem isPSD_inner_sub {H : Type} [NormedAddCommGroup H] [InnerProductSpace ℂ H] (w : H)
    (hm : 0 ≤ m)
    (h : m * ‖w‖ ^ 2 ≤ 1) : IsPSD fun x y : H => ⟪y, x⟫ - m * (⟪w, x⟫ * conj ⟪w, y⟫) := by
  refine ⟨fun c x => ?_⟩
  --> c : ι✝ → ℂ;  x : ι✝ → H
  --> ⊢ 0 ≤ ∑ i, ∑ j, c i * (starRingEnd ℂ) (c j) * (⟪x j, x i⟫ - ↑m * (⟪w, x i⟫ * (starRingEnd ℂ) ⟪w, x j⟫))
  have key (v : H) : 0 ≤ ⟪v, v⟫ - m * (conj ⟪w, v⟫ * ⟪w, v⟫) := by
    have : 0 ≤ ‖v‖ ^ 2 - m * ‖⟪w, v⟫‖ ^ 2 := by
      linear_combination m * pow_le_pow_left₀ (norm_nonneg _) (norm_inner_le_norm (𝕜 := ℂ) w v) 2 +
        ‖v‖ ^ 2 * h
    rw [Complex.conj_mul', inner_self_eq_norm_sq_to_K]
    --> ⊢ 0 ≤ ↑‖v‖ ^ 2 - ↑m * ↑‖⟪w, v⟫‖ ^ 2
    exact (Complex.zero_le_real.2 this).trans_eq (by push_cast; /-> ⊢ ↑‖v‖ ^ 2 - ↑m * ↑‖⟪w, v⟫‖ ^ 2 = ↑‖v‖ ^ 2 - ↑m * ↑‖⟪w, v⟫‖ ^ 2 -/ rfl)
  refine (key (∑ i, c i • x i)).trans_eq ?_
  --> ⊢ ⟪∑ i, c i • x i, ∑ i, c i • x i⟫ - ↑m * ((starRingEnd ℂ) ⟪w, ∑ i, c i • x i⟫ * ⟪w, ∑ i, c i • x i⟫) = …
  simp only [inner_conj_symm, inner_sum, Finset.mul_sum]
  --> ⊢ ∑ i, ⟪∑ i, c i • x i, c i • x i⟫ - ∑ i, ↑m * ((starRingEnd ℂ) (∑ i, ⟪w, c i • x i⟫) * ⟪w, c i • x i⟫) = ∑ x_1, ∑ x_2, c x_1 * (starRingEnd ℂ) (c x_2) * (⟪x x_2, x x_1⟫ - ↑m * (⟪w, x x_1⟫ * ⟪x x_2, w⟫))
  simp only [map_sum, inner_conj_symm, sum_inner, Finset.sum_mul, Finset.mul_sum,
    ← Finset.sum_sub_distrib]
  --> ⊢ ∑ x_1, ∑ x_2, (⟪c x_2 • x x_2, c x_1 • x x_1⟫ - ↑m * (⟪c x_2 • x x_2, w⟫ * ⟪w, c x_1 • x x_1⟫)) = …
  exact Finset.sum_congr rfl fun i _ =>
    Finset.sum_congr rfl fun j _ => by simp only [inner_smul_left, inner_smul_right]; /-> i : ι✝;  x✝¹ : i ∈ univ;  j : ι✝;  x✝ : j ∈ univ  ⊢ c i * ((starRingEnd ℂ) (c j) * ⟪x j, x i⟫) - ↑m * ((starRingEnd ℂ) (c j) * ⟪x j, w⟫ * (c i * ⟪w, x i⟫)) = c i * (starRingEnd ℂ) (c j) * (⟪x j, x i⟫ - ↑m * (⟪w, x i⟫ * ⟪x j, w⟫)) -/ ring

namespace IsPSD

theorem sum (s : Finset ι) {K : ι → X → X → ℂ} (h : ∀ i, IsPSD (K i)) :
    IsPSD fun x y => ∑ i ∈ s, K i x y :=
  (s.sum_induction K IsPSD (fun _ _ => add) ⟨by simp⟩ fun i _ => h i).congr
    fun _ _ => by simp only [Finset.sum_apply]

theorem one : IsPSD fun _ _ : X => 1 := (rankOne fun _ => 1).congr (by simp)

theorem gram {H : Type} [NormedAddCommGroup H] [InnerProductSpace ℂ H] (v : X → H) :
    IsPSD fun x y => ⟪v y, v x⟫ :=
  ((isPSD_inner_sub 0 le_rfl (by simp)).comp v).congr (by simp)

/-- **Schur's product theorem.** -/
theorem mul (hK : IsPSD K) (hL : IsPSD L) : IsPSD fun x y => K x y * L x y := by
  refine ⟨fun {ι} _ c x => ?_⟩
  --> ι : Type;  x✝ : Fintype ι;  c : ι → ℂ;  x : ι → X
  --> ⊢ 0 ≤ ∑ i, ∑ j, c i * (starRingEnd ℂ) (c j) * (K (x i) (x j) * L (x i) (x j))
  have form (M : Matrix ι ι ℂ) (c) : star c ⬝ᵥ M.mulVec c = ∑ i, ∑ j, c i * conj (c j) * M j i := by
    simp only [dotProduct, Matrix.mulVec, mul_sum, Pi.star_apply, Complex.star_def]
    --> ⊢ ∑ x, ∑ i, (starRingEnd ℂ) (c x) * (M x i * c i) = ∑ i, ∑ j, c i * (starRingEnd ℂ) (c j) * M j i
    rw [sum_comm]
    --> ⊢ ∑ y, ∑ x, (starRingEnd ℂ) (c x) * (M x y * c y) = ∑ i, ∑ j, c i * (starRingEnd ℂ) (c j) * M j i
    congr! 2; /-> x✝¹ : ι;  a✝¹ : x✝¹ ∈ univ;  x✝ : ι;  a✝ : x✝ ∈ univ  ⊢ (starRingEnd ℂ) (c x✝) * (M x✝ x✝¹ * c x✝¹) = c x✝¹ * (starRingEnd ℂ) (c x✝) * M x✝ x✝¹ -/ ring
  have matrix {K : X → X → ℂ} (h : IsPSD K) : (Matrix.of fun j i => K (x i) (x j)).PosSemidef :=
    .of_dotProduct_mulVec_nonneg (.ext fun _ _ => h.conj_eq _ _)
      fun c => (h.nonneg c x).trans_eq (form _ c).symm
  exact (((matrix hK).hadamard (matrix hL)).dotProduct_mulVec_nonneg c).trans_eq (form _ c)

theorem prod (s : Finset ι) {K : ι → X → X → ℂ} (h : ∀ i, IsPSD (K i)) :
    IsPSD fun x y => ∏ i ∈ s, K i x y :=
  (s.prod_induction K IsPSD (fun _ _ => mul) one fun i _ => h i).congr
    fun _ _ => by simp only [Finset.prod_apply]

theorem pow (h : IsPSD K) (n : ℕ) : IsPSD fun x y => K x y ^ n :=
  (prod (range n) fun _ => h).congr (by simp)

theorem div_nat (h : IsPSD K) (n : ℕ) : IsPSD fun x y => K x y / n :=
  (h.const_mul (inv_nonneg.2 n.cast_nonneg)).congr (by simp [div_eq_inv_mul])

theorem of_hasSum {T : ℕ → X → X → ℂ} (h : ∀ n, IsPSD (T n))
    (e : ∀ x y, HasSum (T · x y) (K x y)) : IsPSD K :=
  of_tendsto (.of_forall fun _ => sum _ h) fun x y => (e x y).tendsto_sum_nat

protected theorem exp (h : IsPSD K) : IsPSD fun x y => .exp (K x y) :=
  of_hasSum (fun n => (h.pow n).div_nat n.factorial) fun _ _ =>
    Complex.exp_eq_exp_ℂ ▸ NormedSpace.expSeries_div_hasSum_exp _

/-- If `K` is the covariance of a field `ξ`, this is that of `∑ i, c x i * ξ (p x i)`. -/
theorem combine [Fintype ι] (h : IsPSD K) (c : Y → ι → ℂ) (p : Y → ι → X) :
    IsPSD fun x y => ∑ i, ∑ j, c x i * conj (c y j) * K (p x i) (p y j) := by
  refine ⟨fun {κ} _ a x =>
    (h.nonneg (fun k : κ × ι => a k.1 * c (x k.1) k.2) fun k => p (x k.1) k.2).trans_eq ?_⟩
  --> κ : Type;  x✝ : Fintype κ;  a : κ → ℂ;  x : κ → Y
  --> ⊢ ∑ i, ∑ j, a i.1 * c (x i.1) i.2 * (starRingEnd ℂ) (a j.1 * c (x j.1) j.2) * K (p (x i.1) i.2) (p (x j.1) j.2) = ∑ i, ∑ j, a i * (starRingEnd ℂ) (a j) * ∑ i_1, ∑ j_1, c (x i) i_1 * (starRingEnd ℂ) (c (x j) j_1) * K (p (x i) i_1) (p (x j) j_1)
  simp only [Fintype.sum_prod_type, mul_sum, map_mul]
  --> ⊢ ∑ x_1, ∑ x_2, ∑ x_3, ∑ x_4, a x_1 * c (x x_1) x_2 * ((starRingEnd ℂ) (a x_3) * (starRingEnd ℂ) (c (x x_3) x_4)) * K (p (x x_1) x_2) (p (x x_3) x_4) = ∑ x_1, ∑ x_2, ∑ x_3, ∑ i, a x_1 * (starRingEnd ℂ) (a x_2) * (c (x x_1) x_3 * (starRingEnd ℂ) (c (x x_2) i) * K (p (x x_1) x_3) (p (x x_2) i))
  refine sum_congr rfl fun _ _ => sum_comm.trans ?_
  --> x✝¹ : κ;  x✝ : x✝¹ ∈ univ
  --> ⊢ ∑ y, ∑ x_1, ∑ x_2, a x✝¹ * c (x x✝¹) x_1 * ((starRingEnd ℂ) (a y) * (starRingEnd ℂ) (c (x y) x_2)) * K (p (x x✝¹) x_1) (p (x y) x_2) = ∑ x_1, ∑ x_2, ∑ i, a x✝¹ * (starRingEnd ℂ) (a x_1) * (c (x x✝¹) x_2 * (starRingEnd ℂ) (c (x x_1) i) * K (p (x x✝¹) x_2) (p (x x_1) i))
  congr! 3; /-> x✝³ : x✝⁴ ∈ univ;  a✝² : x✝² ∈ univ;  x✝¹ x✝ : ι;  a✝ : x✝ ∈ univ  ⊢ a x✝⁴ * c (x x✝⁴) x✝¹ * ((starRingEnd ℂ) (a x✝²) * (starRingEnd ℂ) (c (x x✝²) x✝)) * K (p (x x✝⁴) x✝¹) (p (x x✝²) x✝) = a x✝⁴ * (starRingEnd ℂ) (a x✝²) * (c (x x✝⁴) x✝¹ * (starRingEnd ℂ) (c (x x✝²) x✝) * K (p (x x✝⁴) x✝¹) (p (x x✝²) x✝)) -/ ring

/-- Determinants of a positive kernel form a positive kernel on tuples. It is the covariance of the
antisymmetrised products of independent copies of the field. -/
theorem det [Fintype ι] [DecidableEq ι] (h : IsPSD K) :
    IsPSD fun x y : ι → X => (Matrix.of fun a b => K (x b) (y a)).det := by
  refine (((prod univ fun a => h.comp fun x : ι → X => x a).combine
    (fun _ (σ : Equiv.Perm ι) => (σ.sign : ℤ)) fun (x : ι → X) σ => x ∘ σ).div_nat
    (Fintype.card (Equiv.Perm ι))).congr fun x y => ?_
  --> x y : ι → X
  --> ⊢ (∑ i, ∑ j, ↑↑(Equiv.Perm.sign i) * (starRingEnd ℂ) ↑↑(Equiv.Perm.sign j) * ∏ i_1, K ((x ∘ ⇑i) i_1) ((y ∘ ⇑j) i_1)) / ↑(Fintype.card (Equiv.Perm ι)) = …
  have e (σ : Equiv.Perm ι) :=
    (Matrix.det_apply' _).symm.trans (Matrix.det_permute' σ (.of fun a b => K (x b) (y a)))
  --> e : ∀ (σ : Equiv.Perm ι), ∑ σ_1, ↑↑(Equiv.Perm.sign σ_1) * ∏ i, (Matrix.of fun a b => K (x b) (y a)).submatrix id (⇑σ) (σ_1 i) i = ↑↑(Equiv.Perm.sign σ) * (Matrix.of fun a b => K (x b) (y a)).det
  simp only [Matrix.submatrix_apply, Matrix.of_apply, id] at e
  --> e : ∀ (σ : Equiv.Perm ι), ∑ σ_1, ↑↑(Equiv.Perm.sign σ_1) * ∏ i, K (x (σ i)) (y (σ_1 i)) = …
  simp only [map_intCast, mul_assoc, ← mul_sum, Function.comp, e]
  --> ⊢ (∑ x_1, ↑↑(Equiv.Perm.sign x_1) * (↑↑(Equiv.Perm.sign x_1) * …)) / ↑(Fintype.card (Equiv.Perm ι)) = (Matrix.of fun a b => K (x b) (y a)).det
  simp only [← mul_assoc, ← Int.cast_mul, Int.units_coe_mul_self]
  --> ⊢ (∑ x_1, ↑1 * …) / ↑(Fintype.card (Equiv.Perm ι)) = …
  simp

theorem norm_le (h : IsPSD K) {x y : X} {a b : ℝ} (hx : (K x x).re ≤ a) (hy : (K y y).re ≤ b) :
    ‖K x y‖ ≤ √a * √b :=
  have ha := (h.diag x).1.trans hx
  (Real.le_sqrt_of_sq_le ((h.norm_sq_le x y).trans (mul_le_mul hx hy (h.diag y).1 ha))).trans_eq
    (Real.sqrt_mul ha b)

theorem norm_le_of_diag (h : IsPSD K) {a : ℝ} (ha : ∀ x, (K x x).re ≤ a) (x y : X) : ‖K x y‖ ≤ a :=
  (h.norm_le (ha x) (ha y)).trans_eq (Real.mul_self_sqrt ((h.diag x).1.trans (ha x)))

/-- The inequality of Cauchy and Schwarz, between kernels. -/
theorem sub_line (h : IsPSD K) (o : X) : IsPSD fun x y => K o o * K x y - K x o * conj (K y o) :=
  (h.det.comp (![o, ·])).congr fun x y => by simp [Matrix.det_fin_two, h.conj_eq]

end IsPSD

end Jellium.Math

end Jellium.Math.Analysis.Schur

section Jellium.Math.Analysis.Covariance

/-!
# Covariances of random fields

`IsCovariance K` says that `K i j x y` is bounded, and a positive kernel in the pairs `(i, x)` and
`(j, y)`. Think of it as the covariance of a field `i` at `x` with a field `j` at `y`. For us, `i`
is the length of a dipole and `x` its place. We can integrate over the places, and keep a positive
matrix.
-/

open MeasureTheory Finset
open scoped Shortcuts ComplexConjugate ComplexOrder ComplexInnerProductSpace

namespace Jellium.Math

variable {X ι : Type} [MeasurableSpace X]

/-- The covariances of several random functions. -/
structure IsCovariance (K : ι → ι → X → X → ℂ) : Prop where
  isPSD : IsPSD fun x y : ι × X => K x.1 y.1 x.2 y.2
  isBdd i j : IsBdd fun p : X × X => K i j p.1 p.2

/-- The integrals of the fields against a function `g` again have a positive covariance. -/
theorem IsCovariance.integral {K : ι → ι → X → X → ℂ} (h : IsCovariance K) {μ : Measure X}
    [SigmaFinite μ] {g : X → ℂ} (hg : Integrable g μ) :
    IsPSD fun i j => ∫ p, g p.1 * conj (g p.2) * K i j p.1 p.2 ∂μ.prod μ := by
  refine ⟨fun {κ} _ c x => ?_⟩
  --> κ : Type;  x✝ : Fintype κ;  c : κ → ℂ;  x : κ → ι
  --> ⊢ 0 ≤ ∑ i, ∑ j, c i * (starRingEnd ℂ) (c j) * ∫ (p : X × X), g p.1 * (starRingEnd ℂ) (g p.2) * K (x i) (x j) p.1 p.2 ∂μ.prod μ
  let W : Math.Weight X := ⟨μ, g, hg⟩
  have sum {f : κ → X × X → ℂ} (h : ∀ i, IsBdd (f i)) : IsBdd fun p => ∑ i, f i p := by
    simpa only [sum_fn] using univ.sum_induction f IsBdd (fun _ _ => .add) (.const 0) fun i _ => h i
  have avg {f : κ → X × X → ℂ} (h : ∀ i, IsBdd (f i)) :
      W.pair.avg (fun p => ∑ i, f i p) = ∑ i, W.pair.avg (f i) := by
    simp only [Math.Weight.avg, mul_sum]
    --> ⊢ ∫ (s : X × X), ∑ i, W.pair.density s * f i s ∂W.pair.μ = ∑ i, ∫ (s : X × X), W.pair.density s * f i s ∂W.pair.μ
    exact integral_finsetSum _ fun i _ => (h i).integrable_mul W.pair.integrable
  have b (i j) := (IsBdd.const (c i * conj (c j))).mul (h.isBdd (x i) (x j))
  --> b : ∀ (i j : κ), IsBdd fun x_1 => c i * (starRingEnd ℂ) (c j) * K (x i) (x j) x_1.1 x_1.2
  refine ((h.isPSD.combine (fun _ => c) fun s i => (x i, s)).avg_nonneg
    (sum fun i => sum (b i)) W).trans_eq ((avg fun i => sum (b i)).trans (sum_congr rfl fun i _ =>
      (avg (b i)).trans (sum_congr rfl fun j _ => W.pair.avg_const_mul _)))

/-- Any positive semidefinite form becomes the inner product of a Hilbert space, by completion. -/
theorem exists_hilbertSpace {V : Type} [AddCommGroup V] [Module ℂ V]
    (c : PreInnerProductSpace.Core ℂ V) :
    ∃ (H : Type) (_ : NormedAddCommGroup H)
        (_ : InnerProductSpace ℂ H) (_ : CompleteSpace H) (φ : V →ₗ[ℂ] H),
      ∀ x y, ⟪φ x, φ y⟫ = c.inner x y :=
  letI := InnerProductSpace.Core.toSeminormedAddCommGroup (c := c)
  letI := InnerProductSpace.ofCore c
  ⟨UniformSpace.Completion V, _, inferInstance, inferInstance,
    UniformSpace.Completion.toComplₗᵢ.toLinearMap, UniformSpace.Completion.inner_coe⟩

end Jellium.Math

end Jellium.Math.Analysis.Covariance

section Jellium.Math.Analysis.Majorant

/-!
# Majorants in `L²` and `L¹`

`OuterNormLe` carries a pointwise estimate and the `L²` norm of its right side together, through
sums and integrals, without asking at every step whether the left side is measurable. `IntegralLe`
does the same for the integral.

Both bound `f` only from above, so they say nothing about its negative part.
-/

open MeasureTheory
open scoped Shortcuts ENNReal

namespace Jellium.Math

variable {μ μ' : Measure Space} {f g : Space → ℝ} {a b c : ℝ}

/-! ### Majorants in `L²` -/

/-- `f` is below a function whose `L²` norm is at most `a`. -/
def OuterNormLe (μ : Measure Space) (f : Space → ℝ) (a : ℝ) : Prop :=
  0 ≤ a ∧ ∃ F : Space → ℝ≥0∞,
    AEMeasurable F μ ∧ (∀ r, ENNReal.ofReal (f r) ≤ F r) ∧ ∫⁻ r, F r ^ 2 ∂μ ≤ .ofReal a ^ 2

private theorem lintegral_mul_le_of_sq {F G : Space → ℝ≥0∞} {a b : ℝ≥0∞} (hF : AEMeasurable F μ)
    (hG : AEMeasurable G μ) (ha : ∫⁻ r, F r ^ 2 ∂μ ≤ a ^ 2) (hb : ∫⁻ r, G r ^ 2 ∂μ ≤ b ^ 2) :
    ∫⁻ r, F r * G r ∂μ ≤ a * b := by
  refine (ENNReal.lintegral_mul_le_Lp_mul_Lq μ .two_two hF hG).trans (mul_le_mul' ?_ ?_) <;>
    simpa only [one_div, ENNReal.rpow_inv_le_iff two_pos, ENNReal.rpow_two]

namespace OuterNormLe

/-- An integrable bound on `f²` gives a majorant in `L²`. -/
theorem of_sq_le (hg : Integrable g μ) (h : ∀ r, f r ^ 2 ≤ g r) (ha : ∫ r, g r ∂μ ≤ a) :
    OuterNormLe μ f √a := by
  have h₀ (r) := (sq_nonneg _).trans (h r)
  --> h₀ : ∀ (r : Space), 0 ≤ g r
  refine ⟨Real.sqrt_nonneg _, _, hg.aemeasurable.sqrt.ennreal_ofReal,
    fun r => ENNReal.ofReal_le_ofReal (Real.le_sqrt_of_sq_le (h r)), ?_⟩
  --> ⊢ ∫⁻ (r : Space), ENNReal.ofReal √(g r) ^ 2 ∂μ ≤ ENNReal.ofReal √a ^ 2
  simp only [← ENNReal.ofReal_pow (Real.sqrt_nonneg _), Real.sq_sqrt (h₀ _),
    Real.sq_sqrt ((integral_nonneg h₀).trans ha)]
  --> ⊢ ∫⁻ (r : Space), ENNReal.ofReal (g r) ∂μ ≤ ENNReal.ofReal a
  exact (ofReal_integral_eq_lintegral_ofReal hg (.of_forall h₀)).ge.trans
    (ENNReal.ofReal_le_ofReal ha)

theorem of_normLe {F : Space → ℂ} (h : NormLe μ F a) : OuterNormLe μ (‖F ·‖) a :=
  Real.sqrt_sq h.nonneg ▸ of_sq_le h.integrable_sq (fun _ => le_rfl) h.integral_le

theorem of_le : OuterNormLe μ f a → (∀ r, g r ≤ f r) → OuterNormLe μ g a :=
  fun ⟨h₀, F, hF, h, ha⟩ hg =>
    ⟨h₀, F, hF, fun r => (ENNReal.ofReal_le_ofReal (hg r)).trans (h r), ha⟩

theorem mono : OuterNormLe μ f a → a ≤ b → OuterNormLe μ f b := fun ⟨h₀, F, hF, h, ha⟩ hb =>
  ⟨h₀.trans hb, F, hF, h, ha.trans (pow_le_pow_left' (ENNReal.ofReal_le_ofReal hb) 2)⟩

theorem mono_measure : OuterNormLe μ f a → μ' ≤ μ → OuterNormLe μ' f a :=
  fun ⟨h₀, F, hF, h, ha⟩ hμ => ⟨h₀, F, hF.mono_measure hμ, h, (lintegral_mono' hμ le_rfl).trans ha⟩

theorem comp {T : Space → Space} (h : OuterNormLe μ f a) (hT : MeasurePreserving T μ' μ) :
    OuterNormLe μ' (fun r => f (T r)) a := by
  obtain ⟨h₀, F, hF, h, ha⟩ := hT.map_eq ▸ h
  --> h₀ : 0 ≤ a;  F : Space → ℝ≥0∞;  hF : AEMeasurable F (Measure.map T μ')
  --> h : ∀ (r : Space), ENNReal.ofReal (f r) ≤ F r
  --> ha : ∫⁻ (r : Space), F r ^ 2 ∂Measure.map T μ' ≤ ENNReal.ofReal a ^ 2
  exact ⟨h₀, _, hF.comp_measurable hT.1, fun _ => h _,
    (lintegral_map' (hF.pow_const 2) hT.aemeasurable).ge.trans ha⟩

theorem add :
    OuterNormLe μ f a → OuterNormLe μ g b → OuterNormLe μ (fun r => f r + g r) (a + b) := by
  rintro ⟨h₀, F, hF, h, ha⟩ ⟨h₀', G, hG, h', hb⟩
  --> h₀ : 0 ≤ a;  F : Space → ℝ≥0∞;  hF : AEMeasurable F μ;  h : ∀ (r : Space), ENNReal.ofReal (f r) ≤ F r
  --> ha : ∫⁻ (r : Space), F r ^ 2 ∂μ ≤ ENNReal.ofReal a ^ 2;  h₀' : 0 ≤ b;  G : Space → ℝ≥0∞
  --> hG : AEMeasurable G μ;  h' : ∀ (r : Space), ENNReal.ofReal (g r) ≤ G r
  --> hb : ∫⁻ (r : Space), G r ^ 2 ∂μ ≤ ENNReal.ofReal b ^ 2
  refine ⟨add_nonneg h₀ h₀', _, hF.fun_add hG,
    fun r => ENNReal.ofReal_add_le.trans (add_le_add (h r) (h' r)), ?_⟩
  --> ⊢ ∫⁻ (r : Space), (F r + G r) ^ 2 ∂μ ≤ ENNReal.ofReal (a + b) ^ 2
  simp only [ENNReal.ofReal_add h₀ h₀', add_sq, mul_assoc]
  --> ⊢ ∫⁻ (r : Space), F r ^ 2 + 2 * (F r * G r) + G r ^ 2 ∂μ ≤ ENNReal.ofReal a ^ 2 + 2 * (ENNReal.ofReal a * ENNReal.ofReal b) + ENNReal.ofReal b ^ 2
  rw [lintegral_add_right' _ (hG.pow_const 2), lintegral_add_left' (hF.pow_const 2),
    lintegral_const_mul' _ _ ENNReal.ofNat_ne_top]
  --> ⊢ ∫⁻ (a : Space), F a ^ 2 ∂μ + 2 * ∫⁻ (a : Space), F a * G a ∂μ + ∫⁻ (a : Space), G a ^ 2 ∂μ ≤ …
  exact add_le_add (add_le_add ha (mul_le_mul' le_rfl (lintegral_mul_le_of_sq hF hG ha hb))) hb

theorem const_mul : OuterNormLe μ f a → 0 ≤ c → OuterNormLe μ (c * f ·) (c * a) := by
  rintro ⟨h₀, F, hF, h, ha⟩ hc
  --> h₀ : 0 ≤ a;  F : Space → ℝ≥0∞;  hF : AEMeasurable F μ;  h : ∀ (r : Space), ENNReal.ofReal (f r) ≤ F r
  --> ha : ∫⁻ (r : Space), F r ^ 2 ∂μ ≤ ENNReal.ofReal a ^ 2;  hc : 0 ≤ c
  refine ⟨mul_nonneg hc h₀, _, hF.const_mul _,
    fun r => (ENNReal.ofReal_mul hc).trans_le (mul_le_mul' le_rfl (h r)), ?_⟩
  --> ⊢ ∫⁻ (r : Space), (ENNReal.ofReal c * F r) ^ 2 ∂μ ≤ ENNReal.ofReal (c * a) ^ 2
  simp only [ENNReal.ofReal_mul hc, mul_pow, lintegral_const_mul'' _ (hF.pow_const 2)]
  --> ⊢ ENNReal.ofReal c ^ 2 * ∫⁻ (a : Space), F a ^ 2 ∂μ ≤ ENNReal.ofReal c ^ 2 * ENNReal.ofReal a ^ 2
  exact mul_le_mul' le_rfl ha

theorem min (h : OuterNormLe μ f a) (h' : OuterNormLe μ f b) : OuterNormLe μ f (min a b) :=
  min_rec' _ h h'

/-- The Cauchy-Schwarz inequality for a geometric mean. -/
theorem sqrt_mul :
    OuterNormLe μ f a → OuterNormLe μ g b → OuterNormLe μ (fun r => √(f r) * √(g r)) (√a * √b) := by
  rintro ⟨-, F, hF, h, ha⟩ ⟨-, G, hG, h', hb⟩
  --> F : Space → ℝ≥0∞;  hF : AEMeasurable F μ;  h : ∀ (r : Space), ENNReal.ofReal (f r) ≤ F r
  --> ha : ∫⁻ (r : Space), F r ^ 2 ∂μ ≤ ENNReal.ofReal a ^ 2;  G : Space → ℝ≥0∞;  hG : AEMeasurable G μ
  --> h' : ∀ (r : Space), ENNReal.ofReal (g r) ≤ G r
  --> hb : ∫⁻ (r : Space), G r ^ 2 ∂μ ≤ ENNReal.ofReal b ^ 2
  have e (x y : ℝ) : ENNReal.ofReal (√x * √y) ^ 2 = .ofReal x * .ofReal y := by
    simp [ENNReal.ofReal_mul, mul_pow, ← ENNReal.ofReal_pow, Real.sq_sqrt']
  refine ⟨by positivity, _, (hF.fun_mul hG).pow_const (2⁻¹ : ℝ), fun r => ?_, ?_⟩
  --> r : Space  ⊢ ENNReal.ofReal ((fun r => √(f r) * √(g r)) r) ≤ (F r * G r) ^ 2⁻¹
  · rw [ENNReal.le_rpow_inv_iff two_pos, ENNReal.rpow_two, e]; /-> ⊢ ENNReal.ofReal (f r) * ENNReal.ofReal (g r) ≤ F r * G r -/ exact mul_le_mul' (h r) (h' r)
  --> ⊢ ∫⁻ (r : Space), ((F r * G r) ^ 2⁻¹) ^ 2 ∂μ ≤ ENNReal.ofReal (√a * √b) ^ 2
  · rw [e]
    --> ⊢ ∫⁻ (r : Space), ((F r * G r) ^ 2⁻¹) ^ 2 ∂μ ≤ ENNReal.ofReal a * ENNReal.ofReal b
    simpa only [← ENNReal.rpow_two, ENNReal.rpow_inv_rpow two_ne_zero] using
      lintegral_mul_le_of_sq hF hG ha hb

theorem sqrt_add_mul {f' g' : Space → ℝ} (hf : OuterNormLe μ f a)
    (hg : OuterNormLe μ g b) (hf' : OuterNormLe μ f' a) (hg' : OuterNormLe μ g' b) :
    OuterNormLe μ (fun r => (√(f r) + √(g r)) * (√(f' r) + √(g' r))) ((√a + √b) ^ 2) := by
  simp only [sq, add_mul, mul_add]
  --> ⊢ OuterNormLe μ (fun r => √(f r) * √(f' r) + √(g r) * √(f' r) + (√(f r) * √(g' r) + √(g r) * √(g' r))) (√a * √a + √b * √a + (√a * √b + √b * √b))
  exact ((hf.sqrt_mul hf').add (hg.sqrt_mul hf')).add ((hf.sqrt_mul hg').add (hg.sqrt_mul hg'))

theorem lintegral_le : OuterNormLe μ f a → ∫⁻ r, .ofReal (f r) ^ 2 ∂μ ≤ .ofReal a ^ 2 :=
  fun ⟨_, _, _, h, ha⟩ => (lintegral_mono fun r => pow_le_pow_left' (h r) 2).trans ha

/-- A measurable function has at most the norm of its majorant. -/
theorem normLe {F : Space → ℂ} (h : OuterNormLe μ (‖F ·‖) a) (hF : AEStronglyMeasurable F μ) :
    NormLe μ F a := by
  have h₂ := h.lintegral_le
  --> h₂ : ∫⁻ (r : Space), ENNReal.ofReal ‖F r‖ ^ 2 ∂μ ≤ ENNReal.ofReal a ^ 2
  simp only [← ENNReal.ofReal_pow (norm_nonneg _), ← ENNReal.ofReal_pow h.1] at h₂
  --> h₂ : ∫⁻ (r : Space), ENNReal.ofReal (‖F r‖ ^ 2) ∂μ ≤ ENNReal.ofReal (a ^ 2)
  have h₀ : 0 ≤ᵐ[μ] (‖F ·‖ ^ 2) := .of_forall fun _ => sq_nonneg _
  have hi : Integrable (‖F ·‖ ^ 2) μ :=
    ⟨hF.norm.pow 2, (hasFiniteIntegral_iff_ofReal h₀).2 (h₂.trans_lt ENNReal.ofReal_lt_top)⟩
  rw [← ofReal_integral_eq_lintegral_ofReal hi h₀, ENNReal.ofReal_le_ofReal_iff (sq_nonneg _)] at h₂
  --> h₂ : ∫ (x : Space), ‖F x‖ ^ 2 ∂μ ≤ a ^ 2
  exact Real.sqrt_sq h.1 ▸ .of_sq_le hF hi (.of_forall fun _ => le_rfl) h₂

/-- **Minkowski's integral inequality.** -/
theorem integral {X : Type} [MeasureSpace X] [SFinite (volume : Measure X)] [SFinite μ]
    {φ : X → Space → ℝ} {g : X → ℝ} (h : ∀ z, OuterNormLe μ (φ z) (g z)) (hg : Integrable g)
    (h₀ : ∀ z r, 0 ≤ φ z r) (hφ : Measurable φ.uncurry) :
    OuterNormLe μ (fun r => ∫ z, φ z r) (∫ z, g z) := by
  have hm := hφ.ennreal_ofReal
  --> hm : Measurable fun x => ENNReal.ofReal (Function.uncurry φ x)
  refine ⟨integral_nonneg fun z => (h z).1, fun r => ∫⁻ z, .ofReal (φ z r),
    hm.lintegral_prod_left'.aemeasurable, fun r => ?_, ?_⟩
  --> r : Space
  --> ⊢ ENNReal.ofReal ((fun r => ∫ (z : X), φ z r) r) ≤ (fun r => ∫⁻ (z : X), ENNReal.ofReal (φ z r)) r
  · simpa only [Real.enorm_eq_ofReal (h₀ _ r)] using
      (Real.ofReal_le_enorm _).trans (enorm_integral_le_lintegral_enorm (φ · r))
  -- The square is a double integral, to whose integrand we apply Cauchy-Schwarz.
  --> ⊢ ∫⁻ (r : Space), (fun r => ∫⁻ (z : X), ENNReal.ofReal (φ z r)) r ^ 2 ∂μ ≤ ENNReal.ofReal (∫ (z : X), g z) ^ 2
  have key {F : X → ℝ≥0∞} (hF : AEMeasurable F) := (sq _).trans (lintegral_prod_mul hF hF).symm
  --> key : ∀ {F : X → ℝ≥0∞}, AEMeasurable F volume → (∫⁻ (x : X), F x) ^ 2 = ∫⁻ (z : X × X), F z.1 * F z.2 ∂volume.prod volume
  rw [ofReal_integral_eq_lintegral_ofReal hg (.of_forall fun z => (h z).1),
    key hg.aemeasurable.ennreal_ofReal,
    lintegral_congr fun _ => key hφ.of_uncurry_right.ennreal_ofReal.aemeasurable,
    lintegral_lintegral_swap (Measurable.aemeasurable (by fun_prop))]
  --> ⊢ ∫⁻ (y : X × X), ∫⁻ (x : Space), ENNReal.ofReal (φ y.1 x) * ENNReal.ofReal (φ y.2 x) ∂μ ∂volume.prod volume ≤ ∫⁻ (z : X × X), ENNReal.ofReal (g z.1) * ENNReal.ofReal (g z.2) ∂volume.prod volume
  have hm (z) := (hφ.of_uncurry_left (x := z)).ennreal_ofReal.aemeasurable (μ := μ)
  --> hm : ∀ (z : X), AEMeasurable (fun x => ENNReal.ofReal (φ z x)) μ
  exact lintegral_mono fun p =>
    lintegral_mul_le_of_sq (hm _) (hm _) (h _).lintegral_le (h _).lintegral_le

/-- Young's inequality. -/
theorem convolve (h : OuterNormLe volume f a) (hf : Measurable f)
    (h₀ : ∀ z, 0 ≤ f z) (hg : Integrable g) (hm : Measurable g) (h₁ : ∀ z, 0 ≤ g z) :
    OuterNormLe volume (fun r => ∫ z, g (z - r) * f z) ((∫ z, g z) * a) := by
  rw [← integral_mul_const]
  --> ⊢ OuterNormLe volume (fun r => ∫ (z : Space), g (z - r) * f z) (∫ (a_1 : Space), g a_1 * a)
  refine (integral (fun z => (h.comp (measurePreserving_add_left _ z)).const_mul (h₁ z))
    (hg.mul_const a) (fun _ _ => mul_nonneg (h₁ _) (h₀ _)) (by fun_prop)).of_le fun r => ?_
  --> r : Space  ⊢ ∫ (z : Space), g (z - r) * f z ≤ ∫ (z : Space), g z * f (z + r)
  rw [← integral_add_right_eq_self _ r]
  --> ⊢ ∫ (x : Space), g (x + r - r) * f (x + r) ∂volume ≤ ∫ (z : Space), g z * f (z + r)
  simp only [add_sub_cancel_right, le_rfl]

end OuterNormLe

/-! ### Majorants in `L¹` -/

/-- `f` is below a function whose integral is at most `a`. -/
def IntegralLe (f : Space → ℝ) (a : ℝ) : Prop :=
  ∃ G : Space → ℝ, Integrable G ∧ (∀ t, f t ≤ G t) ∧ ∫ t, G t ≤ a

namespace IntegralLe

theorem of_eq (hf : Integrable f) (h : ∫ t, f t = a) : IntegralLe f a :=
  ⟨f, hf, fun _ => le_rfl, h.le⟩

theorem of_le : IntegralLe f a → (∀ t, g t ≤ f t) → IntegralLe g a :=
  fun ⟨G, hG, h, ha⟩ hg => ⟨G, hG, fun t => (hg t).trans (h t), ha⟩

theorem mono : IntegralLe f a → a ≤ b → IntegralLe f b :=
  fun ⟨G, hG, h, ha⟩ hb => ⟨G, hG, h, ha.trans hb⟩

theorem add : IntegralLe f a → IntegralLe g b → IntegralLe (fun t => f t + g t) (a + b) :=
  fun ⟨_, hG, h, ha⟩ ⟨_, hG', h', hb⟩ => ⟨_, hG.fun_add hG', fun t => add_le_add (h t) (h' t),
    (integral_add hG hG').trans_le (add_le_add ha hb)⟩

theorem const_mul : IntegralLe f a → 0 ≤ c → IntegralLe (c * f ·) (c * a) :=
  fun ⟨_, hG, h, ha⟩ hc => ⟨_, hG.const_mul c, fun t => mul_le_mul_of_nonneg_left (h t) hc,
    (integral_const_mul _ _).trans_le (mul_le_mul_of_nonneg_left ha hc)⟩

theorem sum {f : ℕ → Space → ℝ} {a : ℕ → ℝ} {s : Finset ℕ} (h : ∀ i ∈ s, IntegralLe (f i) (a i)) :
    IntegralLe (fun t => ∑ i ∈ s, f i t) (∑ i ∈ s, a i) := by
  choose! G hG h ha using h
  --> G : ℕ → Space → ℝ;  hG : ∀ i ∈ s, Integrable (G i) volume;  h : ∀ i ∈ s, ∀ (t : Space), f i t ≤ G i t
  --> ha : ∀ i ∈ s, ∫ (t : Space), G i t ≤ a i
  exact ⟨_, integrable_finsetSum s hG, fun t => Finset.sum_le_sum fun i hi => h i hi t,
    (integral_finsetSum s hG).trans_le (Finset.sum_le_sum ha)⟩

theorem comp_sub : IntegralLe f a → ∀ x, IntegralLe (fun t => f (t - x)) a :=
  fun ⟨G, hG, h, ha⟩ x =>
    ⟨_, hG.comp_sub_right x, fun _ => h _, (integral_sub_right_eq_self G x).trans_le ha⟩

theorem integrable : IntegralLe f a → Measurable f → (∀ t, 0 ≤ f t) → Integrable f :=
  fun ⟨_, hG, h, _⟩ hf h₀ =>
    hG.mono' hf.aestronglyMeasurable (.of_forall fun t => (abs_of_nonneg (h₀ t)).trans_le (h t))

theorem integral_le : IntegralLe f a → (∀ t, 0 ≤ f t) → ∫ t, f t ≤ a :=
  fun ⟨_, hG, h, ha⟩ h₀ => (integral_mono_of_nonneg (.of_forall h₀) hG (.of_forall h)).trans ha

theorem outerNormLe : IntegralLe (f · ^ 2) a → OuterNormLe volume f √a :=
  fun ⟨_, hG, h, ha⟩ => .of_sq_le hG h ha

/-- A bound on the integral of `f²` over a set gives a majorant there. -/
theorem outerNormLe_on {S : Set Space} (h : IntegralLe (S.indicator (f · ^ 2)) a)
    (hS : MeasurableSet S) (hf : Measurable f) : OuterNormLe (volume.restrict S) f √a := by
  have h₀ := Set.indicator_nonneg (s := S) fun r _ => sq_nonneg (f r)
  --> h₀ : ∀ (a : Space), 0 ≤ S.indicator (fun r => f r ^ 2) a
  exact .of_sq_le
    ((integrable_indicator_iff hS).1 (h.integrable ((hf.pow_const 2).indicator hS) h₀))
    (fun _ => le_rfl) ((integral_indicator hS).ge.trans (h.integral_le h₀))

end IntegralLe

end Jellium.Math

end Jellium.Math.Analysis.Majorant

section Jellium.Math.Analysis.SchwartzEntire

/-!
# Entire functions of Schwartz functions

If `f` is a Schwartz function and `g` is entire, then `g ∘ f - g 0` is a Schwartz function. It is
`f` times the difference quotient of `g`, whose derivatives are all bounded on the range of `f`. So
the move `exp (i θ)` differs from the identity by a rapidly decreasing kernel, and so does any
fraction of it.
-/

open Metric
open scoped Shortcuts

namespace Jellium.Math

/-- An entire function of a Schwartz function, less its value at 0, is a Schwartz function. We need
this for `exp (i θ) - 1`. -/
theorem isSchwartz_entire {f : Space → ℂ} {g : ℂ → ℂ} (hf : IsSchwartz f)
    (hg : Differentiable ℂ g) : IsSchwartz fun x => g (f x) - g 0 := by
  obtain ⟨R, hR⟩ := hf.bounded
  -- We write `g z - g 0 = z h z`. The derivatives of `h` are bounded on the range of `f`.
  --> R : ℝ;  hR : ∀ (x : Space), ‖f x‖ ≤ R
  have hd : ContDiff ℝ (⊤ : ℕ∞) (dslope g 0) :=
    (differentiableOn_univ.1 ((Complex.differentiableOn_dslope Filter.univ_mem).2
      hg.differentiableOn)).contDiff.restrict_scalars ℝ
  choose C hC using fun n : ℕ => (isCompact_closedBall 0 (R + 1)).exists_bound_of_continuousOn
    (hd.continuous_iteratedFDeriv (m := n) (mod_cast le_top)).continuousOn
  --> C : ℕ → ℝ;  hC : ∀ (n : ℕ), ∀ x ∈ closedBall 0 (R + 1), ‖iteratedFDeriv ℝ n (dslope g 0) x‖ ≤ C n
  refine (hf.temperate_mul (.comp' (t := ball 0 (R + 1))
    (Set.range_subset_iff.2 fun x => mem_ball_zero_iff.2 ((hR x).trans_lt (lt_add_one R)))
    isOpen_ball.uniqueDiffOn hd.contDiffOn
    (fun N => ⟨0, |partialSups C N|, abs_nonneg _, fun n hn x hx => ?_⟩) hf.temperate)).congr
    fun x => by simp [← sub_smul_dslope g, mul_comm]
  --> N n : ℕ;  hn : n ≤ N;  x : ℂ;  hx : x ∈ ball 0 (R + 1)
  --> ⊢ ‖iteratedFDerivWithin ℝ n (dslope g 0) (ball 0 (R + 1)) x‖ ≤ |(partialSups C) N| * (1 + ‖x‖) ^ 0
  rw [iteratedFDerivWithin_of_isOpen n isOpen_ball hx, pow_zero, mul_one]
  --> ⊢ ‖iteratedFDeriv ℝ n (dslope g 0) x‖ ≤ |(partialSups C) N|
  exact (hC n x (ball_subset_closedBall hx)).trans
    ((le_partialSups_of_le C hn).trans (le_abs_self _))

end Jellium.Math

end Jellium.Math.Analysis.SchwartzEntire

section Jellium.Math.Analysis.Spheroid

/-!
# Oblate spheroidal coordinates

The complex vector `t + i y ω` has the length `s ± i y m`, where `s` and `m` are the spheroidal
coordinates of `t` about the unit vector `ω`. Their volume element is `4 π (s² + y² m²) ds dm`. So
bounds on a radial function in the cells of the complex plane give bounds on its integrals.

Here `s ≥ 0` and `0 ≤ m ≤ 1`. For `y = 0` they are the radius and the absolute cosine of the polar
angle.

## Main statement

* `IntegralLe.of_cells`: an integral over space is at most a sum over rectangles in `s` and `m`,
  plus a tail.
-/

open MeasureTheory Set Real
open scoped Shortcuts RealInnerProductSpace

namespace Jellium.Math

variable {ω : Space} {y h η x a b : ℝ} {N K i k : ℕ} {edge : ℕ → ℝ}

theorem exists_unit_smul (v : Space) : ∃ ω : Space, ‖ω‖ = 1 ∧ ‖v‖ • ω = v :=
  (exists_dir v).elim fun n e => ⟨n, by simp, e⟩

/-- Interval number `i` of length `h`. -/
abbrev bin (h : ℝ) (i : ℕ) : Set ℝ := Icc (i * h) ((i + 1) * h)

/-- Consecutive intervals and a ray cover a half-line. -/
theorem exists_interval_or_le (h₀ : edge 0 ≤ x) :
    ∀ N, (∃ i < N, x ∈ Icc (edge i) (edge (i + 1))) ∨ edge N ≤ x
  | 0 => .inr h₀
  | N + 1 => (le_total _ _).imp_left fun hx =>
    (exists_interval_or_le h₀ N).elim
      (.imp fun _ => .imp_left Nat.lt_succ_of_lt) (⟨N, N.lt_succ_self, ·, hx⟩)

theorem exists_bin (h₀ : 0 ≤ x) (h₁ : x ≤ (K + 1) * h) : ∃ k ≤ K, x ∈ bin h k :=
  (exists_interval_or_le (x := x) (edge := fun k : ℕ => k * h) (by simpa) K).elim
    (.imp fun _ => .imp le_of_lt (by simp +contextual)) (⟨K, le_rfl, ·, h₁⟩)

/-- `t` has the coordinates `s` and `m`. -/
structure HasCoords (ω : Space) (y : ℝ) (t : Space) (s m : ℝ) : Prop where
  nonneg : 0 ≤ s
  mem : m ∈ Icc 0 1
  abs_inner : |⟪t, ω⟫| = s * m
  norm_sq : ‖t‖ ^ 2 = s ^ 2 + y ^ 2 * (1 - m ^ 2)

/-- Every point has spheroidal coordinates. -/
theorem exists_coords (hω : ‖ω‖ = 1) (y : ℝ) (t : Space) (K : ℕ) :
    ∃ s m, HasCoords ω y t s m ∧ ∃ k ≤ K, m ∈ bin (K + 1)⁻¹ k := by
  suffices ∃ s m, HasCoords ω y t s m from this.imp fun s => .imp fun m h =>
    ⟨h, exists_bin h.mem.1 (h.mem.2.trans (mul_inv_cancel₀ K.cast_add_one_ne_zero).ge)⟩
  have hz := pow_le_pow_left₀ (abs_nonneg _) (abs_real_inner_le_norm t ω) 2
  --> hz : |⟪t, ω⟫| ^ 2 ≤ (‖t‖ * ‖ω‖) ^ 2
  rw [sq_abs, hω, mul_one] at hz
  -- Let `a + i b` be the complex length. Then `s = |a|`.
  --> hz : ⟪t, ω⟫ ^ 2 ≤ ‖t‖ ^ 2
  obtain ⟨⟨a, b⟩, e⟩ := IsAlgClosed.isSquare (⟨‖t‖ ^ 2 - y ^ 2, 2 * y * ⟪t, ω⟫⟩ : ℂ)
  --> a b : ℝ
  --> e : { re := ‖t‖ ^ 2 - y ^ 2, im := 2 * y * ⟪t, ω⟫ } = { re := a, im := b } * { re := a, im := b }
  simp only [Complex.ext_iff, Complex.mul_re, Complex.mul_im] at e
  --> e : ‖t‖ ^ 2 - y ^ 2 = a * a - b * b ∧ 2 * y * ⟪t, ω⟫ = a * b + b * a
  have h₁ : ⟪t, ω⟫ ^ 2 + b ^ 2 ≤ a ^ 2 + y ^ 2 := by linarith [e.1]
  obtain ⟨m, hm, e₁⟩ := intermediate_value_Icc (f := fun m => (a ^ 2 + y ^ 2) * m ^ 2) zero_le_one
    (by fun_prop) (a := 0) (show ⟪t, ω⟫ ^ 2 + b ^ 2 ∈ _ from ⟨by simp; positivity, by simpa⟩)
  --> m : ℝ;  hm : m ∈ Icc 0 1;  e₁ : (fun m => (a ^ 2 + y ^ 2) * m ^ 2) m = ⟪t, ω⟫ ^ 2 + b ^ 2
  have e₂ : a ^ 2 * m ^ 2 = ⟪t, ω⟫ ^ 2 := by
    obtain h₀ | h₀ := eq_or_ne (a ^ 2 + y ^ 2) 0
    --> h₀ : a ^ 2 + y ^ 2 = 0
    · linarith [sq_nonneg b, sq_nonneg ⟪t, ω⟫, sq_nonneg (a * m), sq_nonneg (y * m)]
    --> h₀ : a ^ 2 + y ^ 2 ≠ 0
    · exact mul_left_cancel₀ h₀ (by linear_combination a ^ 2 * e₁ - (a * b + y * ⟪t, ω⟫) / 2 * e.2)
  refine ⟨|a|, m, abs_nonneg a, hm, ?_, by linarith [sq_abs a, e.1]⟩
  --> ⊢ |⟪t, ω⟫| = |a| * m
  rw [← abs_of_nonneg hm.1, ← abs_mul, ← sq_eq_sq_iff_abs_eq_abs, mul_pow, e₂]

/-- In the coordinates `⟪t, ω⟫` and `‖t‖²`, the volume is at most `π` times the area. -/
theorem volume_height_le (hω : ‖ω‖ = 1) {S : Set (ℝ × ℝ)} (hS : MeasurableSet S) :
    volume ((fun t => (⟪t, ω⟫, ‖t‖ ^ 2)) ⁻¹' S) ≤ .ofReal π * volume S := by
  -- Take `ω` as the axis of cylindrical coordinates.
  obtain ⟨U, rfl⟩ : ∃ U : Space ≃ₗᵢ[ℝ] Space, U (EuclideanSpace.single 2 1) = ω :=
    ⟨_, Submodule.reflection_sub (by simp [hω])⟩
  --> ⊢ volume ((fun t => (⟪t, U (EuclideanSpace.single 2 1)⟫, ‖t‖ ^ 2)) ⁻¹' S) ≤ ENNReal.ofReal π * volume S
  have hT := hS.preimage (f := fun t : Space => (⟪t, U (.single 2 1)⟫, ‖t‖ ^ 2)) (by fun_prop)
  --> hT : MeasurableSet ((fun t => (⟪t, U (EuclideanSpace.single 2 1)⟫, ‖t‖ ^ 2)) ⁻¹' S)
  have hF : Measurable (S.indicator (1 : ℝ × ℝ → ENNReal)) := measurable_one.indicator hS
  rw [← lintegral_indicator_one hT, ← lintegral_indicator_one hS]
  --> ⊢ ∫⁻ (a : Space), ….indicator 1 a ∂volume ≤ ENNReal.ofReal π * ∫⁻ (a : ℝ × ℝ), S.indicator 1 a ∂volume
  change ∫⁻ t, S.indicator 1 (⟪t, U _⟫, ‖t‖ ^ 2) ≤ _
  --> ⊢ ∫⁻ (t : Space), S.indicator 1 … ≤ …
  generalize S.indicator (1 : ℝ × ℝ → ENNReal) = F at hF
  --> F : ℝ × ℝ → ENNReal;  hF : Measurable F
  --> ⊢ ∫⁻ (t : Space), F … ≤ ENNReal.ofReal π * ∫⁻ (a : ℝ × ℝ), F a ∂volume
  rw [← U.measurePreserving.lintegral_comp (by fun_prop), lintegral_cylindrical (by fun_prop)]
  --> ⊢ ∫⁻ (p : ℝ × ℝ), ENNReal.ofReal p.2 * ∫⁻ (φ : ℝ) in Ioo (-π) π, F (⟪U !₂[p.2 * cos φ, p.2 * sin φ, p.1], U (EuclideanSpace.single 2 1)⟫, ‖U !₂[p.2 * cos φ, p.2 * sin φ, p.1]‖ ^ 2) ≤ …
  simp only [U.inner_map_map, U.norm_map, EuclideanSpace.inner_single_right, one_mul, conj_trivial,
    EuclideanSpace.real_norm_sq_eq, Fin.sum_univ_three, Matrix.cons_val, mul_pow, ← mul_add,
    cos_sq_add_sin_sq, mul_one, setLIntegral_const, volume_Ioo]
  --> ⊢ ∫⁻ (p : ℝ × ℝ), ENNReal.ofReal p.2 * (F (p.1, p.2 ^ 2 + p.1 ^ 2) * ENNReal.ofReal (π - -π)) ≤ …
  rw [← lintegral_const_mul _ hF, Measure.volume_eq_prod, lintegral_prod _ (by fun_prop),
    lintegral_prod _ (by fun_prop)]
  --> ⊢ ∫⁻ (x : ℝ) (y : ℝ), ENNReal.ofReal (x, y).2 * (F ((x, y).1, (x, y).2 ^ 2 + (x, y).1 ^ 2) * ENNReal.ofReal (π - -π)) ≤ ∫⁻ (x : ℝ) (y : ℝ), ENNReal.ofReal π * F (x, y)
  refine lintegral_mono fun z =>
    le_trans ?_ (setLIntegral_le_lintegral ((· ^ 2 + z ^ 2) '' Ici 0) _)
  --> z : ℝ
  --> ⊢ ∫⁻ (y : ℝ), ENNReal.ofReal (z, y).2 * (F ((z, y).1, (z, y).2 ^ 2 + (z, y).1 ^ 2) * ENNReal.ofReal (π - -π)) ≤ ∫⁻ (x : ℝ) in (fun x => x ^ 2 + z ^ 2) '' Ici 0, ENNReal.ofReal π * F (z, x)
  rw [lintegral_image_eq_lintegral_abs_deriv_mul measurableSet_Ici
      (fun r _ => ((hasDerivAt_pow 2 r).add_const _).hasDerivWithinAt)
      fun a ha b hb h => (sq_eq_sq₀ ha hb).1 (add_right_cancel h),
    ← lintegral_indicator measurableSet_Ici]
  --> ⊢ … ≤ ∫⁻ (a : ℝ), (Ici 0).indicator (fun x => ENNReal.ofReal |↑2 * x ^ (2 - 1)| * (ENNReal.ofReal π * F (z, x ^ 2 + z ^ 2))) a
  refine lintegral_mono fun r => ?_
  --> r : ℝ
  --> ⊢ ENNReal.ofReal (z, r).2 * (F ((z, r).1, (z, r).2 ^ 2 + (z, r).1 ^ 2) * ENNReal.ofReal (π - -π)) ≤ (Ici 0).indicator … r
  obtain hr | hr := le_total r 0
  --> hr : r ≤ 0
  · simp only [ENNReal.ofReal_of_nonpos hr, zero_mul, zero_le]
  --> hr : 0 ≤ r
  · simp only [indicator_of_mem (mem_Ici.2 hr), sub_neg_eq_add, ← two_mul, Nat.cast_ofNat, abs_mul,
      Nat.reduceSub, pow_one, abs_two, abs_of_nonneg hr, ENNReal.ofReal_mul zero_le_two]
    --> ⊢ ENNReal.ofReal r * (F (z, r ^ 2 + z ^ 2) * (ENNReal.ofReal 2 * ENNReal.ofReal π)) ≤ ENNReal.ofReal 2 * ENNReal.ofReal r * (ENNReal.ofReal π * F (z, r ^ 2 + z ^ 2))
    exact le_of_eq (by ring)

/-- A bound on the volume of a cell from `s = a` to `b`, with `K + 1` bins for `m`, if
`y ≤ (K + 1) η`. -/
noncomputable def cellSize (a b η : ℝ) (K k : ℕ) : ℝ :=
  4 * π * (b - a) * (b ^ 2 + ((k + 1) * η) ^ 2) / (K + 1)

/-- The volume of a cell of spheroidal coordinates. -/
theorem exists_spheroid_cell (hω : ‖ω‖ = 1) (ha : a ∈ Icc 0 b) (hy : y ∈ Icc 0 ((K + 1) * η))
    (k : ℕ) :
    ∃ g, IntegralLe g (cellSize a b η K k) ∧ (∀ t, 0 ≤ g t) ∧
      ∀ t s m, HasCoords ω y t s m → s ∈ Icc a b → m ∈ bin (K + 1)⁻¹ k → g t = 1 := by
  have width := sub_nonneg.2 ha.2
  -- Map the cell to the height and the squared radius, in which volume is proportional to area.
  --> width : 0 ≤ b - a
  let f (p : ℝ × ℝ) := (p.1 * p.2, p.1 ^ 2 + y ^ 2 * (1 - p.2 ^ 2))
  have hR : IsCompact (Icc a b ×ˢ bin (K + 1)⁻¹ k) := isCompact_Icc.prod isCompact_Icc
  have hS := (hR.image (f := f) (by fun_prop)).measurableSet
  --> hS : MeasurableSet (f '' Icc a b ×ˢ bin (↑K + 1)⁻¹ k)
  have hd (p : ℝ × ℝ) : HasFDerivAt f _ p := (hasFDerivAt_fst.mul hasFDerivAt_snd).prodMk
    (((hasFDerivAt_fst (𝕜 := ℝ)).pow 2).add (((hasFDerivAt_snd.pow 2).const_sub 1).const_mul _))
  --> hd : ∀ (p : ℝ × ℝ), HasFDerivAt f ((p.1 • ContinuousLinearMap.snd ℝ ℝ ℝ + p.2 • ContinuousLinearMap.fst ℝ ℝ ℝ).prod ((2 • p.1 ^ (2 - 1)) • ContinuousLinearMap.fst ℝ ℝ ℝ + y ^ 2 • -((2 • p.2 ^ (2 - 1)) • ContinuousLinearMap.snd ℝ ℝ ℝ))) p
  have area := (addHaar_image_le_lintegral_abs_det_fderiv volume hR.measurableSet
    fun p _ => (hd p).hasFDerivWithinAt).trans (setLIntegral_mono measurable_const fun p hp =>
      ENNReal.ofReal_le_ofReal (q := 2 * (b ^ 2 + ((k + 1) * η) ^ 2)) (by
        --> p : ℝ × ℝ;  hp : p ∈ Icc a b ×ˢ bin (↑K + 1)⁻¹ k
        --> ⊢ |((p.1 • ContinuousLinearMap.snd ℝ ℝ ℝ + p.2 • ContinuousLinearMap.fst ℝ ℝ ℝ).prod ((2 • p.1 ^ (2 - 1)) • ContinuousLinearMap.fst ℝ ℝ ℝ + y ^ 2 • -((2 • p.2 ^ (2 - 1)) • ContinuousLinearMap.snd ℝ ℝ ℝ))).det| ≤ 2 * (b ^ 2 + ((↑k + 1) * η) ^ 2)
        have h₀ : 0 ≤ p.2 := le_trans (by positivity) hp.2.1
        have h₁ := pow_le_pow_left₀ (ha.1.trans hp.1.1) hp.1.2 2
        --> h₁ : p.1 ^ 2 ≤ b ^ 2
        have h₂ : (y * p.2) ^ 2 ≤ ((k + 1) * η) ^ 2 := pow_le_pow_left₀ (mul_nonneg hy.1 h₀)
          ((mul_le_mul hy.2 hp.2.2 h₀ (hy.1.trans hy.2)).trans_eq (by field)) 2
        rw [ContinuousLinearMap.det, ← LinearMap.det_toMatrix (.finTwoProd ℝ), Matrix.det_fin_two]
        refine (congrArg abs (?_ : _ = -2 * (p.1 ^ 2 + (y * p.2) ^ 2))).trans_le
          (abs_le.2 ⟨by linarith, by linarith [sq_nonneg p.1, sq_nonneg (y * p.2)]⟩)
        simp [LinearMap.toMatrix_apply]; /-> ⊢ -(p.2 * (y ^ 2 * (2 * p.2))) - p.1 * (2 * p.1) = -(2 * (p.1 ^ 2 + (y * p.2) ^ 2)) -/ ring))
  --> area : volume (f '' Icc a b ×ˢ bin (↑K + 1)⁻¹ k) ≤ ∫⁻ (x : ℝ × ℝ) in Icc a b ×ˢ bin (↑K + 1)⁻¹ k, ENNReal.ofReal (2 * (b ^ 2 + ((↑k + 1) * η) ^ 2))
  rw [setLIntegral_const, Measure.volume_eq_prod, Measure.prod_prod, volume_Icc, volume_Icc,
    ← sub_mul, add_sub_cancel_left] at area
  -- The cell has two halves, which are mirror images.
  --> area : (volume.prod volume) (f '' Icc a b ×ˢ bin (↑K + 1)⁻¹ k) ≤ … * (ENNReal.ofReal (b - a) * ENNReal.ofReal (1 * (↑K + 1)⁻¹))
  let T (ω : Space) := (fun t => (⟪t, ω⟫, ‖t‖ ^ 2)) ⁻¹' (f '' Icc a b ×ˢ bin (K + 1)⁻¹ k)
  have hT : MeasurableSet (T ω ∪ T (-ω)) :=
    .union (hS.preimage (by fun_prop)) (hS.preimage (by fun_prop))
  have half {ω : Space} (hω) := (volume_height_le (ω := ω) hω hS).trans (mul_le_mul' le_rfl area)
  --> half : ∀ {ω : Space}, ‖ω‖ = 1 → volume ((fun t => (⟪t, ω⟫, ‖t‖ ^ 2)) ⁻¹' f '' Icc a b ×ˢ bin (↑K + 1)⁻¹ k) ≤ ENNReal.ofReal π * (ENNReal.ofReal (2 * (b ^ 2 + ((↑k + 1) * η) ^ 2)) * (ENNReal.ofReal (b - a) * ENNReal.ofReal (1 * (↑K + 1)⁻¹)))
  have vol := (measure_union_le _ _).trans (add_le_add (half hω) (half ((norm_neg ω).trans hω)))
  --> vol : volume ((fun t => (⟪t, ω⟫, ‖t‖ ^ 2)) ⁻¹' f '' Icc a b ×ˢ bin (↑K + 1)⁻¹ k ∪ (fun t => (⟪t, -ω⟫, ‖t‖ ^ 2)) ⁻¹' f '' Icc a b ×ˢ bin (↑K + 1)⁻¹ k) ≤ ENNReal.ofReal π * (ENNReal.ofReal (2 * (b ^ 2 + ((↑k + 1) * η) ^ 2)) * (ENNReal.ofReal (b - a) * ENNReal.ofReal (1 * (↑K + 1)⁻¹))) + ENNReal.ofReal π * (ENNReal.ofReal (2 * (b ^ 2 + ((↑k + 1) * η) ^ 2)) * (ENNReal.ofReal (b - a) * ENNReal.ofReal (1 * (↑K + 1)⁻¹)))
  simp (disch := positivity) only [← ENNReal.ofReal_mul, ← ENNReal.ofReal_add] at vol
  --> vol : … ≤ ENNReal.ofReal (π * (2 * (b ^ 2 + ((↑k + 1) * η) ^ 2) * ((b - a) * (1 * (↑K + 1)⁻¹))) + π * (2 * (b ^ 2 + ((↑k + 1) * η) ^ 2) * ((b - a) * (1 * (↑K + 1)⁻¹))))
  refine ⟨_, (IntegralLe.of_eq
      ((integrableOn_const (vol.trans_lt ENNReal.ofReal_lt_top).ne).integrable_indicator hT)
      (integral_indicator_one hT)).mono
      ((ENNReal.toReal_le_of_le_ofReal (by positivity) vol).trans_eq (by rw [cellSize]; /-> ⊢ π * (2 * (b ^ 2 + ((↑k + 1) * η) ^ 2) * ((b - a) * (1 * (↑K + 1)⁻¹))) + π * (2 * (b ^ 2 + ((↑k + 1) * η) ^ 2) * ((b - a) * (1 * (↑K + 1)⁻¹))) = 4 * π * (b - a) * (b ^ 2 + ((↑k + 1) * η) ^ 2) / (↑K + 1) -/ ring)),
    indicator_nonneg fun _ _ => zero_le_one,
    fun t s m ⟨_, _, h₁, h₂⟩ hs hm => indicator_of_mem ?_ _⟩
  --> t : Space;  s m : ℝ;  x✝ : HasCoords ω y t s m;  hs : s ∈ Icc a b;  hm : m ∈ bin (↑K + 1)⁻¹ k
  --> nonneg✝ : 0 ≤ s;  mem✝ : m ∈ Icc 0 1;  h₁ : |⟪t, ω⟫| = s * m
  --> h₂ : ‖t‖ ^ 2 = s ^ 2 + y ^ 2 * (1 - m ^ 2)
  --> ⊢ t ∈ (fun t => (⟪t, ω⟫, ‖t‖ ^ 2)) ⁻¹' f '' Icc a b ×ˢ bin (↑K + 1)⁻¹ k ∪ (fun t => (⟪t, -ω⟫, ‖t‖ ^ 2)) ⁻¹' f '' Icc a b ×ˢ bin (↑K + 1)⁻¹ k
  exact (abs_choice ⟪t, ω⟫).imp (fun e => ⟨(s, m), ⟨hs, hm⟩, by simp only [f, ← h₁, e, h₂]⟩)
    fun e => ⟨(s, m), ⟨hs, hm⟩, by simp only [f, ← h₁, e, h₂, inner_neg_right]⟩

open Finset in
/-- **Integration by cells**, with the majorant `G` beyond the first `N` columns. -/
theorem IntegralLe.of_cells {g G : Space → ℝ} {c : ℕ → ℕ → ℝ} (hG : IntegralLe G a) (hω : ‖ω‖ = 1)
    (start : edge 0 = 0) (order : ∀ i, edge i ∈ Set.Icc 0 (edge (i + 1)))
    (hy : y ∈ Set.Icc 0 ((K + 1) * η)) (hG₀ : ∀ t, 0 ≤ G t) (hc : ∀ i < N, ∀ k ≤ K, 0 ≤ c i k)
    (far : ∀ t s m, HasCoords ω y t s m → edge N ≤ s → g t ≤ G t)
    (near : ∀ t s m, HasCoords ω y t s m →
      ∀ i < N, ∀ k ≤ K, s ∈ Set.Icc (edge i) (edge (i + 1)) → m ∈ bin (K + 1)⁻¹ k → g t ≤ c i k) :
    IntegralLe g
      (∑ i ∈ range N, ∑ k ∈ range (K + 1), c i k * cellSize (edge i) (edge (i + 1)) η K k + a) := by
  choose χ hχ h₀ h₁ using fun i => exists_spheroid_cell hω (order i) hy
  --> χ : ℕ → ℕ → Space → ℝ;  hχ : ∀ (i k : ℕ), IntegralLe (χ i k) (cellSize (edge i) (edge (i + 1)) η K k)
  --> h₀ : ∀ (i k : ℕ) (t : Space), 0 ≤ χ i k t
  --> h₁ : ∀ (i k : ℕ) (t : Space) (s m : ℝ), HasCoords ω y t s m → s ∈ Set.Icc (edge i) (edge (i + 1)) → m ∈ bin (↑K + 1)⁻¹ k → χ i k t = 1
  replace hc (i hi k hk) := hc i (Finset.mem_range.1 hi) k (mem_range_succ_iff.1 hk)
  --> hc : ∀ i ∈ Finset.range N, ∀ k ∈ Finset.range K.succ, 0 ≤ c i k
  refine ((sum fun i hi => sum fun k hk => (hχ i k).const_mul (hc i hi k hk)).add hG).of_le
    fun t => ?_
  --> t : Space  ⊢ g t ≤ ∑ i ∈ Finset.range N, ∑ i_1 ∈ Finset.range K.succ, c i i_1 * χ i i_1 t + G t
  replace hc (i hi k hk) := mul_nonneg (hc i hi k hk) (h₀ i k t)
  --> hc : ∀ i ∈ Finset.range N, ∀ k ∈ Finset.range K.succ, 0 ≤ c i k * χ i k t
  obtain ⟨s, m, ht, k, hk, hm⟩ := exists_coords hω y t K
  --> s m : ℝ;  ht : HasCoords ω y t s m;  k : ℕ;  hk : k ≤ K;  hm : m ∈ bin (↑K + 1)⁻¹ k
  obtain ⟨i, hi, hs⟩ | hs := exists_interval_or_le (start.trans_le ht.1) N
  --> i : ℕ;  hi : i < N;  hs : s ∈ Set.Icc (edge i) (edge (i + 1))
  · have := (single_le_sum (hc i (Finset.mem_range.2 hi)) (mem_range_succ_iff.2 hk)).trans
      (single_le_sum (fun i hi => sum_nonneg (hc i hi)) (Finset.mem_range.2 hi))
    --> this : c i k * χ i k t ≤ ∑ x ∈ Finset.range N, ∑ i ∈ Finset.range K.succ, c x i * χ x i t
    rw [h₁ i k t s m ht hs hm, mul_one] at this
    --> this : c i k ≤ ∑ x ∈ Finset.range N, ∑ i ∈ Finset.range K.succ, c x i * χ x i t
    exact le_add_of_le_of_nonneg ((near t s m ht i hi k hk hs hm).trans this) (hG₀ t)
  --> hs : edge N ≤ s
  · exact le_add_of_nonneg_of_le (sum_nonneg fun i hi => sum_nonneg (hc i hi)) (far t s m ht hs)

end Jellium.Math

end Jellium.Math.Analysis.Spheroid

section Jellium.Math.Analysis.Taper

/-!
# Radial majorants and their convolutions

A *taper* is constant on each of finitely many spherical layers, and then falls like `1 / r⁴`. The
convolution of two tapers is below a third. For in terms of the squared distances from two centres
the volume element is constant, and far away one of the two factors must be in its tail.

The exchange hole of the free sea falls with the same fourth power. We use tapers to bound the
correlation of distant dipoles.

## Main statements

* `Taper.integralLe_outside` bounds the integral of a taper.
* `Taper.Covers.integralLe` bounds a convolution, given finitely many inequalities that the numerics
  can test.
-/

open MeasureTheory Finset Real
open scoped Shortcuts RealInnerProductSpace

namespace Jellium.Math

variable {h x t v : ℝ} {r z : Space} {n : ℕ}

theorem integralLe_indicator {S : Set Space} (hS : MeasurableSet S) (hv : 0 ≤ v)
    (h : volume S ≤ .ofReal v) : IntegralLe (S.indicator 1) v :=
  ⟨_, (integrableOn_const (h.trans_lt ENNReal.ofReal_lt_top).ne).integrable_indicator hS,
    fun _ => le_rfl, (integral_indicator_one hS).trans_le (ENNReal.toReal_le_of_le_ofReal hv h)⟩

/-- The integral of a tail `(x / r)⁴` outside the radius `x`. -/
theorem integralLe_inv_pow_four (hx : 0 < x) :
    IntegralLe (fun z => (Set.Ici x).indicator (fun r => (x / r) ^ 4) ‖z‖) (4 * π * x ^ 3) := by
  suffices e : _ from .of_eq (.of_integral_ne_zero (Eq.trans_ne e (by positivity))) e
  --> ⊢ ∫ (a : Space), (Set.Ici x).indicator (fun r => (x / r) ^ 4) ‖a‖ = 4 * π * x ^ 3
  simp only [integral_comp_norm_space, ← Set.indicator_mul_right _ fun r : ℝ => r ^ 2]
  --> ⊢ 4 * π * ∫ (r : ℝ) in Set.Ioi 0, (Set.Ici x).indicator (fun j => j ^ 2 * (x / j) ^ 4) r = 4 * π * x ^ 3
  rw [setIntegral_indicator measurableSet_Ici, Set.inter_eq_right.2 (Set.Ici_subset_Ioi.2 hx),
    integral_Ici_eq_integral_Ioi,
    setIntegral_congr_fun (g := (x ^ 4 * · ^ (-2 : ℝ)))
      measurableSet_Ioi fun r hr => by have := hx.trans hr; /-> r : ℝ;  hr : r ∈ Set.Ioi x;  this : 0 < r  ⊢ r ^ 2 * (x / r) ^ 4 = (fun x_1 => x ^ 4 * x_1 ^ (-2)) r -/ simp [field],
    integral_const_mul, integral_Ioi_rpow_of_lt (by norm_num) hx]
  --> ⊢ 4 * π * (x ^ 4 * (-x ^ (-2 + 1) / (-2 + 1))) = 4 * π * x ^ 3
  norm_num [rpow_neg_one]; /-> ⊢ x ^ 4 * x⁻¹ = x ^ 3 -/ field

/-- The volume between two spheres about the origin and two about `r`. -/
theorem volume_bipolar_le (hr : 0 < ‖r‖) (a b c d : ℝ) :
    volume {z | ‖z‖ ^ 2 ∈ Set.Icc a b ∧ ‖z - r‖ ^ 2 ∈ Set.Icc c d} ≤
      .ofReal π * (.ofReal ((d - c) / (2 * ‖r‖)) * .ofReal (b - a)) := by
  obtain ⟨ω, hω, e⟩ := exists_unit_smul r
  --> ω : Space;  hω : ‖ω‖ = 1;  e : ‖r‖ • ω = r
  let height (u v : ℝ) := (u + ‖r‖ ^ 2 - v) / (2 * ‖r‖)
  have hS : MeasurableSet
      {p : ℝ × ℝ | p.2 ∈ Set.Icc a b ∧ p.1 ∈ Set.Icc (height p.2 d) (height p.2 c)} := by
    simp only [Set.mem_Icc, measurableSet_setOfPred, height]; /-> ⊢ Measurable fun p => (a ≤ p.2 ∧ p.2 ≤ b) ∧ (p.2 + ‖r‖ ^ 2 - d) / (2 * ‖r‖) ≤ p.1 ∧ p.1 ≤ (p.2 + ‖r‖ ^ 2 - c) / (2 * ‖r‖) -/ fun_prop
  refine (measure_mono fun z hz => ?_).trans ((volume_height_le hω hS).trans_eq ?_)
  --> z : Space;  hz : z ∈ {z | ‖z‖ ^ 2 ∈ Set.Icc a b ∧ ‖z - r‖ ^ 2 ∈ Set.Icc c d}
  --> ⊢ z ∈ (fun t => (⟪t, ω⟫, ‖t‖ ^ 2)) ⁻¹' {p | p.2 ∈ Set.Icc a b ∧ p.1 ∈ Set.Icc (height p.2 d) (height p.2 c)}
  · have : ⟪z, ω⟫ = height (‖z‖ ^ 2) (‖z - r‖ ^ 2) := by
      simp only [height, norm_sub_sq_real, ← congrArg (⟪z, ·⟫) e, real_inner_smul_right]; /-> ⊢ ⟪z, ω⟫ = (‖z‖ ^ 2 + ‖r‖ ^ 2 - (‖z‖ ^ 2 - 2 * (‖r‖ * ⟪z, ω⟫) + ‖r‖ ^ 2)) / (2 * ‖r‖) -/ field
    refine ⟨hz.1, this.trans_ge ?_, this.trans_le ?_⟩ <;> dsimp only [height] <;> gcongr
    --> ⊢ ‖z - r‖ ^ 2 ≤ d
    exacts [hz.2.2, hz.2.1]
  --> ⊢ ENNReal.ofReal π * volume {p | p.2 ∈ Set.Icc a b ∧ p.1 ∈ Set.Icc (height p.2 d) (height p.2 c)} = …
  rw [Measure.volume_eq_prod, Measure.prod_apply_symm hS, ← volume_Icc,
    ← lintegral_indicator_const measurableSet_Icc]
  --> ⊢ ENNReal.ofReal π * ∫⁻ (y : ℝ), volume ((fun x => (x, y)) ⁻¹' …) ∂volume = ENNReal.ofReal π * ∫⁻ (a_1 : ℝ), (Set.Icc a b).indicator (fun x => …) a_1
  congr with u
  --> u : ℝ  ⊢ volume ((fun x => (x, u)) ⁻¹' …) = (Set.Icc a b).indicator … u
  by_cases hu : u ∈ Set.Icc a b <;> simp [hu, height, ← sub_div, -Set.mem_Icc]

/-- The number of the spherical layer of thickness `h` that contains `z`. -/
noncomputable def layerOf (h : ℝ) (z : Space) : ℕ := ⌊‖z‖ / h⌋₊

@[fun_prop]
theorem measurable_layerOf : Measurable (layerOf h) := (measurable_norm.div_const h).nat_floor

/-! ### Tapers -/

/-- The values of a taper on the layers up to the `last`. Its tail starts with the last value. -/
structure Taper where
  last : ℕ
  value : ℕ → ℝ
  nonneg : ∀ k, 0 ≤ value k

namespace Taper

variable (T U : Taper) (h : ℝ)

/-- The taper as a function. -/
noncomputable def eval (z : Space) : ℝ :=
  T.value (min (layerOf h z) T.last) / max 1 (‖z‖ / ((T.last + 1) * h)) ^ 4

/-- A majorant of a power. -/
def pow (n : ℕ) : Taper := ⟨T.last, (T.value · ^ n), fun k => pow_nonneg (T.nonneg k) n⟩

/-- A bound on the integral from layer `K` on. -/
noncomputable def mass (K : ℕ) : ℝ :=
  4 * π * h ^ 3 * ((T.last + 1) ^ 3 * T.value T.last +
    ∑ k ∈ range (T.last + 1), if K ≤ k then (k + 1) ^ 2 * T.value k else 0)

/-- A bound on the integral over a disc, in units of `π h²`. -/
def disc (k : ℕ) : ℝ := ∑ j ∈ range k, (2 * j + 1) * T.value (min j T.last)

/-- A bound on the convolution in layer `k`. -/
noncomputable def near (k : ℕ) : ℝ :=
  T.value T.last * U.mass h 0 +
    if k = 0 then ∑ i ∈ range T.last, T.value i * U.mass h 0 else
      π * h ^ 3 / (2 * k) * ∑ i ∈ range T.last,
        (2 * i + 1) * T.value i * (U.disc (k + i + 2) - U.disc (k - i + (i - k) - 1))

/-- `W` is above `c` times the convolution of `T` and `U`. -/
def Covers (c : ℝ) (W : Taper) : Prop :=
  W.last = T.last + U.last + 1 ∧ (∀ k < W.last + 1, c * T.near U h k ≤ W.value k) ∧
  c * (T.value T.last * U.mass h 0 + U.value U.last * T.mass h 0) ≤ W.value W.last

variable {h}

@[fun_prop]
theorem measurable_eval : Measurable (T.eval h) := by unfold eval; /-> ⊢ Measurable fun z => T.value (min (layerOf h z) T.last) / max 1 (‖z‖ / ((↑T.last + 1) * h)) ^ 4 -/ fun_prop

theorem eval_nonneg : 0 ≤ T.eval h z := div_nonneg (T.nonneg _) (by positivity)

theorem eval_congr (e : ‖z‖ = ‖r‖) : T.eval h z = T.eval h r := by simp only [eval, layerOf, e]

theorem eval_le : T.eval h z ≤ T.value (min (layerOf h z) T.last) :=
  div_le_self (T.nonneg _) (one_le_pow₀ (le_max_left ..))

theorem eval_pow_le (hn : n ≠ 0) : T.eval h z ^ n ≤ (T.pow n).eval h z :=
  (div_pow ..).trans_le (div_le_div_of_nonneg_left ((T.pow n).nonneg _) (by positivity)
    (le_self_pow₀ (one_le_pow₀ (le_max_left ..)) hn))

end Taper

variable (hh : 0 < h)
include hh

/-! ### The volumes of layers -/

theorem le_layerOf : n ≤ layerOf h z ↔ n * h ≤ ‖z‖ :=
  (Nat.le_floor_iff (by positivity)).trans (le_div_iff₀ hh)

theorem layerOf_le : layerOf h z ≤ n ↔ ‖z‖ < (n + 1) * h := by
  simpa using (le_layerOf hh (n := n + 1) (z := z)).not

theorem mem_layerOf (z : Space) : ‖z‖ ∈ Set.Ico (layerOf h z * h) ((layerOf h z + 1) * h) :=
  ⟨(le_layerOf hh).1 le_rfl, (layerOf_le hh).1 le_rfl⟩

theorem sq_mem_layerOf (z : Space) :
    ‖z‖ ^ 2 ∈ Set.Icc ((layerOf h z * h) ^ 2) (((layerOf h z + 1) * h) ^ 2) :=
  ⟨pow_le_pow_left₀ (by positivity) (mem_layerOf hh z).1 2,
    pow_le_pow_left₀ (norm_nonneg z) (mem_layerOf hh z).2.le 2⟩

/-- The volume of a layer is at most its thickness times its outer area. -/
theorem integralLe_layerOf (k : ℕ) :
    IntegralLe ({z | layerOf h z = k}.indicator 1) (4 * π * h ^ 3 * (k + 1) ^ 2) := by
  obtain ⟨ω, hω, -⟩ := exists_unit_smul 0
  --> ω : Space;  hω : ‖ω‖ = 1
  obtain ⟨g, hg, h₀, h₁⟩ := exists_spheroid_cell (K := 0) (y := 0) (η := 0) (a := k * h)
    (b := (k + 1) * h) hω ⟨by positivity, by linarith⟩ (by simp) 0
  --> g : Space → ℝ;  hg : IntegralLe g (cellSize (↑k * h) ((↑k + 1) * h) 0 0 0)
  --> h₀ : ∀ (t : Space), 0 ≤ g t
  --> h₁ : ∀ (t : Space) (s m : ℝ), HasCoords ω 0 t s m → s ∈ Set.Icc (↑k * h) ((↑k + 1) * h) → m ∈ bin (↑0 + 1)⁻¹ 0 → g t = 1
  refine (hg.mono (le_of_eq (by rw [cellSize]; ring))).of_le (Set.indicator_le' ?_ fun z _ => h₀ z)
  --> ⊢ ∀ a ∈ {z | layerOf h z = k}, 1 a ≤ g a
  rintro z rfl
  --> z : Space;  hg : IntegralLe g (cellSize (↑(layerOf h z) * h) ((↑(layerOf h z) + 1) * h) 0 0 0)
  --> h₁ : ∀ (t : Space) (s m : ℝ), HasCoords ω 0 t s m → s ∈ Set.Icc (↑(layerOf h z) * h) ((↑(layerOf h z) + 1) * h) → m ∈ bin (↑0 + 1)⁻¹ 0 → g t = 1
  --> ⊢ 1 z ≤ g z
  obtain ⟨s, m, hz, -⟩ := exists_coords hω 0 z 0
  --> s m : ℝ;  hz : HasCoords ω 0 z s m
  obtain rfl := (sq_eq_sq₀ (norm_nonneg z) hz.1).1 (by linarith [hz.norm_sq])
  --> hz : HasCoords ω 0 z ‖z‖ m
  exact (h₁ z _ m hz (Set.Ico_subset_Icc_self (mem_layerOf hh z)) (by simpa using hz.mem)).ge

/-- The volume of the ring in which two layers with different centres meet. -/
theorem integralLe_layerOf_inter (hr : layerOf h r ≠ 0) (i j : ℕ) :
    IntegralLe ({z | layerOf h z = i ∧ layerOf h (z - r) = j}.indicator 1)
      (π * h ^ 3 / (2 * layerOf h r) * ((2 * i + 1) * (2 * j + 1))) := by
  have h₁ := (mem_layerOf hh r).1
  --> h₁ : ↑(layerOf h r) * h ≤ ‖r‖
  refine integralLe_indicator (measurableSet_setOfPred.2 (by fun_prop)) (by positivity) <|
    (measure_mono ?_).trans <| (volume_bipolar_le (h₁.trans_lt' (by positivity))
      ((i * h) ^ 2) (((i + 1) * h) ^ 2) ((j * h) ^ 2) (((j + 1) * h) ^ 2)).trans ?_
  --> ⊢ … ⊆ {z | ‖z‖ ^ 2 ∈ Set.Icc ((↑i * h) ^ 2) (((↑i + 1) * h) ^ 2) ∧ ‖z - r‖ ^ 2 ∈ Set.Icc ((↑j * h) ^ 2) (((↑j + 1) * h) ^ 2)}
  · rintro z ⟨rfl, rfl⟩; /-> z : Space  ⊢ z ∈ {z_1 | ‖z_1‖ ^ 2 ∈ Set.Icc ((↑(layerOf h z) * h) ^ 2) (((↑(layerOf h z) + 1) * h) ^ 2) ∧ ‖z_1 - r‖ ^ 2 ∈ Set.Icc ((↑(layerOf h (z - r)) * h) ^ 2) (((↑(layerOf h (z - r)) + 1) * h) ^ 2)} -/ exact ⟨sq_mem_layerOf hh _, sq_mem_layerOf hh _⟩
  --> ⊢ ENNReal.ofReal π * (ENNReal.ofReal ((((↑j + 1) * h) ^ 2 - (↑j * h) ^ 2) / (2 * ‖r‖)) * ENNReal.ofReal (((↑i + 1) * h) ^ 2 - (↑i * h) ^ 2)) ≤ ENNReal.ofReal …
  have e (i : ℝ) : ((i + 1) * h) ^ 2 - (i * h) ^ 2 = (2 * i + 1) * h ^ 2 := by ring
  grw [e, e, ← h₁, ← ENNReal.ofReal_mul (by positivity), ← ENNReal.ofReal_mul pi_pos.le]
  --> ⊢ ENNReal.ofReal (π * ((2 * ↑j + 1) * h ^ 2 / (2 * (↑(layerOf h r) * h)) * ((2 * ↑i + 1) * h ^ 2))) ≤ …
  exact (congrArg _ (by field)).le

namespace Taper

variable (T U : Taper)

/-! ### Integrals and convolutions -/

/-- A point is in one of the layers, or in the tail. -/
theorem eval_cases (z : Space) :
    layerOf h z < T.last + 1 ∧ T.eval h z = T.value (layerOf h z) ∨
    ∃ t ≥ 1, t * ((T.last + 1) * h) = ‖z‖ ∧ T.eval h z = T.value T.last / t ^ 4 := by
  have h₀ : 0 < (T.last + 1) * h := by positivity
  refine (le_or_gt (layerOf h z) T.last).imp (fun hz => ⟨Nat.lt_succ_of_le hz, ?_⟩) fun hz => ?_
  --> hz : layerOf h z ≤ T.last  ⊢ T.eval h z = T.value (layerOf h z)
  · rw [eval, min_eq_left hz, max_eq_left ((div_le_one h₀).2 ((layerOf_le hh).1 hz).le), one_pow,
      div_one]
  --> hz : T.last < layerOf h z
  --> ⊢ ∃ t ≥ 1, t * ((↑T.last + 1) * h) = ‖z‖ ∧ T.eval h z = T.value T.last / t ^ 4
  · have := (one_le_div h₀).2 (not_lt.1 ((layerOf_le hh).not.1 hz.not_ge))
    --> this : 1 ≤ ‖z‖ / ((↑T.last + 1) * h)
    exact ⟨_, this, div_mul_cancel₀ _ h₀.ne', by rw [eval, min_eq_right hz.le, max_eq_right this]⟩

theorem eval_le_far (ht : 1 ≤ t) (hz : t * ((T.last + 1) * h) ≤ ‖z‖) :
    T.eval h z ≤ T.value T.last / t ^ 4 := by
  rw [eval, min_eq_right ((le_layerOf hh).2 (by grw [← hz, ← ht]; /-> ⊢ ↑T.last * h ≤ 1 * ((↑T.last + 1) * h) -/ linarith))]
  --> ⊢ T.value T.last / max 1 (‖z‖ / ((↑T.last + 1) * h)) ^ 4 ≤ T.value T.last / t ^ 4
  gcongr
  --> ⊢ 0 ≤ T.value T.last
  exacts [T.nonneg _, le_max_of_le_right ((le_div_iff₀ (by positivity)).2 hz)]

/-- The integral of a taper outside a ball. -/
theorem integralLe_outside (K : ℕ) :
    IntegralLe ({z | K * h ≤ ‖z‖}.indicator (T.eval h)) (T.mass h K) := by
  have h₀ (k) : 0 ≤ if K ≤ k then T.value k else 0 := ite_nonneg (T.nonneg k) le_rfl
  have h₁ : 0 < (T.last + 1) * h := by positivity
  refine ((((integralLe_inv_pow_four h₁).const_mul (T.nonneg T.last)).add
    (.sum (s := range (T.last + 1)) fun k _ => (integralLe_layerOf hh k).const_mul (h₀ k))).mono
    (le_of_eq ?_)).of_le fun z => ?_
  --> ⊢ T.value T.last * (4 * π * ((↑T.last + 1) * h) ^ 3) + ∑ i ∈ range (T.last + 1), (if K ≤ i then T.value i else 0) * (4 * π * h ^ 3 * (↑i + 1) ^ 2) = T.mass h K
  · rw [mass, mul_add, mul_sum]
    --> ⊢ … = 4 * π * h ^ 3 * ((↑T.last + 1) ^ 3 * T.value T.last) + ∑ i ∈ range (T.last + 1), 4 * π * h ^ 3 * if K ≤ i then (↑i + 1) ^ 2 * T.value i else 0
    exact congrArg₂ _ (by ring) (sum_congr rfl fun _ _ => by split_ifs <;> ring)
  --> z : Space
  --> ⊢ {z | ↑K * h ≤ ‖z‖}.indicator (T.eval h) z ≤ T.value T.last * (Set.Ici ((↑T.last + 1) * h)).indicator (fun r => ((↑T.last + 1) * h / r) ^ 4) ‖z‖ + ∑ i ∈ range (T.last + 1), (if K ≤ i then T.value i else 0) * {z | layerOf h z = i}.indicator 1 z
  simp only [Set.indicator, Set.mem_ofPred_eq, Pi.one_apply, mul_boole, sum_ite_eq, mem_range,
    ← le_layerOf hh]
  --> ⊢ (if K ≤ layerOf h z then T.eval h z else 0) ≤ (T.value T.last * if ‖z‖ ∈ Set.Ici ((↑T.last + 1) * h) then ((↑T.last + 1) * h / ‖z‖) ^ 4 else 0) + if layerOf h z < T.last + 1 then if K ≤ layerOf h z then T.value (layerOf h z) else 0 else 0
  obtain ⟨hz, e⟩ | ⟨t, ht, hz, e⟩ := T.eval_cases hh z
  --> hz : layerOf h z < T.last + 1;  e : T.eval h z = T.value (layerOf h z)
  · rw [ite_eq_left hz, e]; /-> ⊢ (if K ≤ layerOf h z then T.value (layerOf h z) else 0) ≤ … + … -/ exact le_add_of_nonneg_left (mul_nonneg (T.nonneg _) (by positivity))
  --> t : ℝ;  ht : t ≥ 1;  hz : t * ((↑T.last + 1) * h) = ‖z‖;  e : T.eval h z = T.value T.last / t ^ 4
  refine le_add_of_le_of_nonneg ((ite_le_sup ..).trans ?_) (ite_nonneg (h₀ _) le_rfl)
  --> ⊢ max (T.eval h z) 0 ≤ T.value T.last * …
  rw [max_eq_left T.eval_nonneg, e, ← hz, ite_eq_left (by exact le_mul_of_one_le_left h₁.le ht),
    div_mul_cancel_right₀ h₁.ne', inv_pow, div_eq_mul_inv]

theorem integralLe : IntegralLe (T.eval h) (T.mass h 0) := by
  simpa using T.integralLe_outside hh 0

/-- The convolution of two tapers, layer by layer. -/
theorem integralLe_near (r : Space) :
    IntegralLe (fun z => T.eval h z * U.eval h (z - r)) (T.near U h (layerOf h r)) := by
  have whole := (U.integralLe hh).comp_sub r
  --> whole : IntegralLe (fun t => U.eval h (t - r)) (U.mass h 0)
  suffices H : IntegralLe (fun z =>
      ∑ i ∈ range T.last, T.value i * if layerOf h z = i then U.eval h (z - r) else 0) _ by
    --> H : IntegralLe (fun z => ∑ i ∈ range T.last, T.value i * if layerOf h z = i then U.eval h (z - r) else 0) ?m.41
    refine ((whole.const_mul (T.nonneg _)).add H).of_le fun z =>
      (mul_le_mul_of_nonneg_right T.eval_le U.eval_nonneg).trans ?_
    --> H : IntegralLe … (if layerOf h r = 0 then ∑ i ∈ range T.last, T.value i * U.mass h 0 else π * h ^ 3 / (2 * ↑(layerOf h r)) * ∑ i ∈ range T.last, (2 * ↑i + 1) * T.value i * (U.disc (layerOf h r + i + 2) - U.disc (layerOf h r - i + (i - layerOf h r) - 1)))
    --> z : Space
    --> ⊢ T.value (min (layerOf h z) T.last) * U.eval h (z - r) ≤ T.value T.last * U.eval h (z - r) + ∑ i ∈ range T.last, T.value i * if layerOf h z = i then U.eval h (z - r) else 0
    obtain hz | hz := lt_or_ge (layerOf h z) T.last
    --> hz : layerOf h z < T.last
    · simpa [hz, hz.le] using mul_nonneg (T.nonneg _) U.eval_nonneg
    --> hz : T.last ≤ layerOf h z
    · simp [hz, hz.not_gt]
  --> ⊢ IntegralLe (fun z => ∑ i ∈ range T.last, T.value i * if layerOf h z = i then U.eval h (z - r) else 0) (if layerOf h r = 0 then ∑ i ∈ range T.last, T.value i * U.mass h 0 else π * h ^ 3 / (2 * ↑(layerOf h r)) * ∑ i ∈ range T.last, (2 * ↑i + 1) * T.value i * (U.disc (layerOf h r + i + 2) - U.disc (layerOf h r - i + (i - layerOf h r) - 1)))
  split_ifs with hr
  --> hr : layerOf h r = 0  ⊢ IntegralLe … (∑ i ∈ range T.last, T.value i * U.mass h 0)
  · exact .sum fun i _ => (whole.of_le fun _ =>
      (ite_le_sup ..).trans (max_le le_rfl U.eval_nonneg)).const_mul (T.nonneg i)
  -- Two layers meet only if their radii and the distance can form a triangle.
  --> hr : ¬layerOf h r = 0  ⊢ IntegralLe … (π * h ^ 3 / (2 * ↑(layerOf h r)) * …)
  have triangle {x y z : Space} (H : ‖x‖ ≤ ‖y‖ + ‖z‖) :
      layerOf h x ≤ layerOf h y + layerOf h z + 1 :=
    (layerOf_le hh).2 (by push_cast; /-> x y z : Space;  H : ‖x‖ ≤ ‖y‖ + ‖z‖  ⊢ ‖x‖ < (↑(layerOf h y) + ↑(layerOf h z) + 1 + 1) * h -/ linarith [(mem_layerOf hh y).2, (mem_layerOf hh z).2])
  rw [mul_sum]
  --> ⊢ IntegralLe … (∑ i ∈ range T.last, π * h ^ 3 / (2 * ↑(layerOf h r)) * ((2 * ↑i + 1) * T.value i * …))
  refine .sum fun i _ =>
    (((IntegralLe.sum (s := Ico (layerOf h r - i + (i - layerOf h r) - 1) (layerOf h r + i + 2))
      fun j _ => (integralLe_layerOf_inter hh hr i j).const_mul (U.nonneg (min j U.last))).of_le
      fun z => ?_).const_mul (T.nonneg i)).mono (le_of_eq ?_)
  --> i : ℕ;  x✝ : i ∈ range T.last;  z : Space
  --> ⊢ (if layerOf h z = i then U.eval h (z - r) else 0) ≤ ∑ i_1 ∈ Ico … (layerOf h r + i + 2), U.value (min i_1 U.last) * {z | layerOf h z = i ∧ layerOf h (z - r) = i_1}.indicator 1 z
  · have := triangle (norm_sub_le z r)
    --> this : layerOf h (z - r) ≤ layerOf h z + layerOf h r + 1
    have := triangle (norm_le_insert z r)
    --> this : layerOf h r ≤ layerOf h z + layerOf h (z - r) + 1
    have := triangle (norm_le_insert' z r)
    --> this : layerOf h z ≤ layerOf h r + layerOf h (z - r) + 1
    split_ifs with hz <;> simp only [Set.indicator, Set.mem_ofPred_eq, hz, true_and, false_and,
      ite_false, Pi.one_apply, mul_boole, sum_ite_eq, mul_zero, sum_const_zero, le_rfl, mem_Ico]
    --> hz : layerOf h z = i
    --> ⊢ U.eval h (z - r) ≤ if layerOf h r - i + (i - layerOf h r) - 1 ≤ layerOf h (z - r) ∧ layerOf h (z - r) < layerOf h r + i + 2 then U.value (min (layerOf h (z - r)) U.last) else 0
    exact U.eval_le.trans (ite_eq_left (by omega)).ge
  --> i : ℕ;  x✝ : i ∈ range T.last
  --> ⊢ T.value i * ∑ i_1 ∈ Ico … (layerOf h r + i + 2), U.value (min i_1 U.last) * (π * h ^ 3 / (2 * ↑(layerOf h r)) * ((2 * ↑i + 1) * (2 * ↑i_1 + 1))) = π * h ^ 3 / (2 * ↑(layerOf h r)) * ((2 * ↑i + 1) * T.value i * (U.disc (layerOf h r + i + 2) - U.disc (layerOf h r - i + (i - layerOf h r) - 1)))
  · rw [disc, disc, ← sum_Ico_eq_sub _ (by omega), mul_sum, mul_sum, mul_sum]
    --> ⊢ ∑ i_1 ∈ …, T.value i * (U.value (min i_1 U.last) * …) = ∑ i_1 ∈ Ico … (layerOf h r + i + 2), π * h ^ 3 / (2 * ↑(layerOf h r)) * ((2 * ↑i + 1) * T.value i * ((2 * ↑i_1 + 1) * U.value (min i_1 U.last)))
    exact sum_congr rfl fun _ _ => by ring

variable {T U} in
/-- **The convolution of two tapers.** -/
theorem Covers.integralLe {c : ℝ} {W : Taper} (H : T.Covers U h c W) (hc : 0 ≤ c) (r : Space) :
    IntegralLe (fun z => c * (T.eval h z * U.eval h (z - r))) (W.eval h r) := by
  obtain ⟨hr, e⟩ | ⟨t, ht, hr, e⟩ := W.eval_cases hh r <;> rw [e]
  --> hr : layerOf h r < W.last + 1;  e : W.eval h r = W.value (layerOf h r)
  --> ⊢ IntegralLe (fun z => c * (T.eval h z * U.eval h (z - r))) (W.value (layerOf h r))
  · exact ((T.integralLe_near hh U r).const_mul hc).mono (H.2.1 _ hr)
  -- If `r` is in the tail of `W`, then each `z` is in the tail of `T` or of the shifted `U`.
  --> t : ℝ;  ht : t ≥ 1;  hr : t * ((↑W.last + 1) * h) = ‖r‖;  e : W.eval h r = W.value W.last / t ^ 4
  --> ⊢ IntegralLe (fun z => c * (T.eval h z * U.eval h (z - r))) (W.value W.last / t ^ 4)
  have h₀ (T : Taper) : 0 ≤ T.value T.last / t ^ 4 := div_nonneg (T.nonneg _) (by positivity)
  refine ((((((U.integralLe hh).comp_sub r).const_mul (h₀ T)).add
    ((T.integralLe hh).const_mul (h₀ U))).of_le fun z => ?_).const_mul hc).mono
    (by linear_combination H.2.2 / t ^ 4)
  --> z : Space
  --> ⊢ T.eval h z * U.eval h (z - r) ≤ T.value T.last / t ^ 4 * U.eval h (z - r) + U.value U.last / t ^ 4 * T.eval h z
  push_cast [H.1] at hr
  --> hr : t * ((↑T.last + ↑U.last + 1 + 1) * h) = ‖r‖
  obtain hz | hz := le_total (t * ((T.last + 1) * h)) ‖z‖
  --> hz : t * ((↑T.last + 1) * h) ≤ ‖z‖
  · exact le_add_of_le_of_nonneg (mul_le_mul_of_nonneg_right (T.eval_le_far hh ht hz) U.eval_nonneg)
      (mul_nonneg (h₀ U) T.eval_nonneg)
  --> hz : ‖z‖ ≤ t * ((↑T.last + 1) * h)
  · exact le_add_of_nonneg_of_le (mul_nonneg (h₀ T) U.eval_nonneg) <| (mul_comm ..).trans_le <|
      mul_le_mul_of_nonneg_right (U.eval_le_far hh ht (by linarith [norm_le_insert z r]))
        T.eval_nonneg

end Taper

end Jellium.Math

end Jellium.Math.Analysis.Taper

section Jellium.Math.Analysis.CompactMeasure

/-!
# Integrals over compact sets

Take a finite measure that lives on a compact set, such as that on the configurations of a torus.
Every continuous function is integrable for it. So its integral commutes with sums, with derivatives
and with others of its kind, and only continuity has to be checked, which `fun_prop` does. The names
here call such an integral a *mean*, though the measure need not be normalised.

`mean_update` and `integral_comp_perm` treat the product measure for several particles.
-/

open MeasureTheory Filter Topology
open scoped Shortcuts

namespace Jellium.Math

variable {X Y Z E ι : Type*} [TopologicalSpace X] [MeasurableSpace X] [TopologicalSpace Y]
  [MeasurableSpace Y] [NormedAddCommGroup E] {μ : Measure X} {μ' : Measure Y}

/-- A finite measure that lives on a compact set. -/
class IsCompactMeasure (μ : Measure X) : Prop extends IsFiniteMeasure μ where
  carrier : ∃ K, IsCompact K ∧ ∀ᵐ x ∂μ, x ∈ K

instance [CompactSpace X] [IsFiniteMeasure μ] : IsCompactMeasure μ :=
  ⟨_, isCompact_univ, .of_forall fun _ => trivial⟩

instance {a b : ℝ} : IsCompactMeasure (volume.restrict (Set.Ioc a b)) :=
  ⟨_, isCompact_Icc, (ae_restrict_mem measurableSet_Ioc).mono fun _ h => ⟨h.1.le, h.2⟩⟩

variable [h : IsCompactMeasure μ] [h' : IsCompactMeasure μ']

instance : IsCompactMeasure (μ.prod μ') where
  carrier := h.carrier.elim fun _ hK => h'.carrier.elim fun _ hL =>
    ⟨_, hK.1.prod hL.1,
      (Measure.quasiMeasurePreserving_fst.ae hK.2).and (Measure.quasiMeasurePreserving_snd.ae hL.2)⟩

instance [Fintype ι] : IsCompactMeasure (.pi fun _ : ι => μ) where
  carrier := h.carrier.elim fun _ hK => ⟨_, isCompact_pi_infinite fun _ => hK.1,
    eventually_all.2 fun i => (Measure.quasiMeasurePreserving_eval (fun _ => μ) i).ae hK.2⟩

variable [OpensMeasurableSpace X] [OpensMeasurableSpace Y] [T2Space X] [T2Space Y] {f g : X → E}

/-- A continuous function is integrable. -/
theorem hasMean (hf : Continuous f := by fun_prop) : Integrable f μ :=
  h.carrier.elim fun _ hK =>
    Measure.restrict_eq_self_of_ae_mem hK.2 ▸ hf.continuousOn.integrableOn_compact hK.1

theorem mean_mono {f g : X → ℝ} (le : ∀ x, f x ≤ g x) (hf : Continuous f := by fun_prop)
    (hg : Continuous g := by fun_prop) : ∫ x, f x ∂μ ≤ ∫ x, g x ∂μ :=
  integral_mono (hasMean hf) (hasMean hg) le

variable [NormedSpace ℝ E]

theorem mean_add (hf : Continuous f) (hg : Continuous g) :
    ∫ x, f x + g x ∂μ = ∫ x, f x ∂μ + ∫ x, g x ∂μ :=
  integral_add (hasMean hf) (hasMean hg)

theorem mean_sub (hf : Continuous f) (hg : Continuous g) :
    ∫ x, f x - g x ∂μ = ∫ x, f x ∂μ - ∫ x, g x ∂μ :=
  integral_sub (hasMean hf) (hasMean hg)

theorem mean_sum {s : Finset ι} {f : ι → X → E} (hf : Continuous fun x i => f i x) :
    ∫ x, ∑ i ∈ s, f i x ∂μ = ∑ i ∈ s, ∫ x, f i x ∂μ :=
  integral_finsetSum _ fun i _ => hasMean (continuous_pi_iff.1 hf i)

/-- Differentiation under the integral. -/
theorem hasDerivAt_mean {𝕜 : Type*} [RCLike 𝕜] [NormedSpace 𝕜 E] {f f' : 𝕜 → X → E}
    (hd : ∀ t x, HasDerivAt (f · x) (f' t x) t) (t : 𝕜)
    (hf : ∀ t, Continuous (f t) := by intro; fun_prop)
    (hf' : Continuous fun p : 𝕜 × X => f' p.1 p.2 := by fun_prop) :
    HasDerivAt (fun t => ∫ x, f t x ∂μ) (∫ x, f' t x ∂μ) t :=
  have ⟨_, hK, mem⟩ := h.carrier
  have ⟨C, hC⟩ := ((isCompact_closedBall t 1).prod hK).exists_bound_of_continuousOn hf'.continuousOn
  (hasDerivAt_integral_of_dominated_loc_of_deriv_le (Metric.closedBall_mem_nhds t one_pos)
    (.of_forall fun t => (hasMean (hf t)).1) (hasMean (hf t))
    (hasMean (hf'.comp (.prodMk_right t))).1 (mem.mono fun x hx s hs => hC (s, x) ⟨hs, hx⟩)
    (integrable_const C) (.of_forall fun x s _ => hd s x)).2

variable [SecondCountableTopology X]

omit [T2Space X] in
/-- The integral depends continuously on a parameter. -/
@[fun_prop]
theorem continuous_mean [TopologicalSpace Z] [FirstCountableTopology Z] [LocallyCompactSpace Z]
    {f : Z → X → E} (hf : Continuous fun p : Z × X => f p.1 p.2) :
    Continuous fun z => ∫ x, f z x ∂μ :=
  h.carrier.elim fun _ hK =>
    Measure.restrict_eq_self_of_ae_mem hK.2 ▸ continuous_parametric_integral_of_continuous hf hK.1

/-- Fubini's theorem, for a continuous function. -/
theorem mean_comm {f : X → Y → E} (hf : Continuous fun p : X × Y => f p.1 p.2 := by fun_prop) :
    ∫ x, ∫ y, f x y ∂μ' ∂μ = ∫ y, ∫ x, f x y ∂μ ∂μ' :=
  integral_integral_swap (hasMean hf)

/-- We may first integrate over one of several variables. The outer integral then counts
that variable again, which gives the total mass. -/
theorem mean_update [LocallyCompactSpace X] [CompleteSpace E] {N : ℕ} {F : (Fin N → X) → E}
    (i : Fin N) (hF : Continuous F := by fun_prop) :
    ∫ z, ∫ x, F (Function.update z i x) ∂μ ∂.pi (fun _ => μ) =
      μ.real .univ • ∫ z, F z ∂.pi fun _ => μ := by
  obtain _ | N := N
  --> F : (Fin 0 → X) → E;  i : Fin 0
  --> ⊢ (∫ (z : Fin 0 → X), … ∂Measure.pi fun x => μ) = μ.real Set.univ • ∫ (z : Fin 0 → X), F z ∂Measure.pi fun x => μ
  · exact i.elim0
  --> F : (Fin (N + 1) → X) → E;  i : Fin (N + 1)
  --> ⊢ (∫ (z : Fin (N + 1) → X), … ∂Measure.pi fun x => μ) = μ.real Set.univ • ∫ (z : Fin (N + 1) → X), F z ∂Measure.pi fun x => μ
  have split {F : (Fin (N + 1) → X) → E} (hF : Continuous F) :
      ∫ z, F z ∂.pi (fun _ => μ) = ∫ z, ∫ x, F (i.insertNth x z) ∂μ ∂.pi fun _ => μ :=
    have h := (measurePreserving_piFinSuccAbove (fun _ => μ) i).symm
    (h.integral_comp' F).symm.trans (integral_prod_symm _ (h.integrable_comp_of_integrable hasMean))
  --> split : ∀ {F : (Fin (N + 1) → X) → E}, Continuous[Pi.topologicalSpace, PseudoMetricSpace.toUniformSpace.toTopologicalSpace] F → (∫ (z : Fin (N + 1) → X), F z ∂Measure.pi fun x => μ) = ∫ (z : Fin N → X), ∫ (x : X), F (i.insertNth x z) ∂μ ∂Measure.pi fun x => μ
  rw [split hF, split (by fun_prop)]
  --> ⊢ (∫ (z : Fin N → X), ∫ (x : X), ∫ (x_1 : X), F (Function.update (i.insertNth x z) i x_1) ∂μ ∂μ ∂Measure.pi fun x => μ) = μ.real Set.univ • ∫ (z : Fin N → X), ∫ (x : X), F (i.insertNth x z) ∂μ ∂Measure.pi fun x => μ
  simp [integral_smul]

/-- Relabelling the variables doesn't change an integral. -/
theorem integral_comp_perm {X : Type*} [MeasurableSpace X] {μ : Measure X} [SigmaFinite μ]
    [Fintype ι] (π : Equiv.Perm ι) (F : (ι → X) → E) :
    ∫ z, F (z ∘ π) ∂.pi (fun _ => μ) = ∫ z, F z ∂.pi fun _ => μ :=
  (measurePreserving_piCongrLeft (fun _ => μ) π).symm.integral_comp' F

end Jellium.Math

end Jellium.Math.Analysis.CompactMeasure

section Jellium.Math.Analysis.Average

/-!
# Functionals that are averages

Sums and integrals of point values, with complex weights, are integrals against finite complex
measures. We call such a functional an *average*, although its weights needn't add up to 1. By
Fubini's theorem any two of them commute, so we never have to name their measures.

We think of an average as a distribution of charge, or *source*. Its *mass* is the integral of its
modulus. Two sources have nearly the same energy if they have nearly the same potential, and their
masses aren't too large.

## Main statements

* `IsAverage.comm`: two averages commute.
* `IsNearSource.dist_le` compares the energies of two sources, and `IsNearSource.dist_finer_le`
  those along a chain.
-/

open MeasureTheory Finset

namespace Jellium.Math

variable {X Y Z : Type} [MeasurableSpace X] [MeasurableSpace Y] [MeasurableSpace Z]

/-- On bounded functions, `S` is the integral against a finite complex measure. -/
def IsAverage (S : (X → ℂ) → ℂ) : Prop :=
  ∃ μ : Measure (ℂ × X), SFinite μ ∧ Integrable (·.1) μ ∧ ∀ f, IsBdd f → S f = ∫ p, p.1 * f p.2 ∂μ

variable {S S' : (X → ℂ) → ℂ} {T : (Y → ℂ) → ℂ} {f g : X → ℂ} {F : X × Y → ℂ}

namespace IsAverage

theorem integral {μ : Measure Y} [SFinite μ] {w : Y → ℂ} (hw : Integrable w μ) (x : Y → X)
    (hx : Measurable x := by fun_prop) : IsAverage fun f => ∫ y, w y * f (x y) ∂μ :=
  have hm := hw.aemeasurable.prodMk hx.aemeasurable
  ⟨μ.map fun y => (w y, x y), inferInstance,
    (integrable_map_measure measurable_fst.aestronglyMeasurable hm).2 hw, fun _ hf =>
      (integral_map hm
        (measurable_fst.fun_mul (hf.measurable.comp measurable_snd)).aestronglyMeasurable).symm⟩

theorem congr : IsAverage S → (∀ f, IsBdd f → S f = S' f) → IsAverage S' :=
  fun ⟨μ, finite, hi, e⟩ h => ⟨μ, finite, hi, fun f hf => (h f hf).symm.trans (e f hf)⟩

theorem mean (μ : Measure X) [IsFiniteMeasure μ] : IsAverage (∫ x, · x ∂μ) := by
  simpa using integral (integrable_const (μ := μ) 1) id

theorem eval (x : X) : IsAverage (· x) :=
  (mean (.dirac x)).congr fun _ hf => integral_dirac' _ _ hf.measurable.stronglyMeasurable

theorem add : IsAverage S → IsAverage S' → IsAverage fun f => S f + S' f :=
  fun ⟨μ, _, hi, e⟩ ⟨μ', _, hi', e'⟩ => ⟨μ + μ', inferInstance, hi.add_measure hi', fun f hf => by
    --> ⊢ (fun f => S f + S' f) f = ∫ (p : ℂ × X), p.1 * f p.2 ∂(μ + μ')
    rw [integral_add_measure ((hf.comp Prod.snd).integrable_mul hi)
      ((hf.comp Prod.snd).integrable_mul hi'), ← e f hf, ← e' f hf]⟩

theorem sum {ι : Type} {S : ι → (X → ℂ) → ℂ} (s : Finset ι) (h : ∀ i, IsAverage (S i)) :
    IsAverage fun f => ∑ i ∈ s, S i f := by
  simpa only [sum_fn] using
    sum_induction S IsAverage (fun _ _ => add) ((mean 0).congr (by simp)) fun i (_ : i ∈ s) => h i

variable (hS : IsAverage S)
include hS

/-- The weights may be multiplied by a bounded function. -/
theorem mul (hg : IsBdd g) : IsAverage fun f => S fun x => g x * f x :=
  have ⟨_, _, hi, e⟩ := hS
  (integral ((hg.comp Prod.snd).integrable_mul hi) Prod.snd).congr
    fun f hf => by simp only [e _ (hg.mul hf), mul_assoc]

theorem map_const_mul (hf : IsBdd f) (c : ℂ) : S (c * f ·) = c * S f := by
  obtain ⟨_, _, -, e⟩ := hS
  --> w✝ : Measure (ℂ × X);  left✝ : SFinite w✝
  --> e : ∀ (f : X → ℂ), IsBdd f → S f = ∫ (p : ℂ × X), p.1 * f p.2 ∂w✝
  simp only [e _ hf, e _ (.mul (.const c) hf), mul_left_comm _ c, integral_const_mul]

theorem const_mul (c : ℂ) : IsAverage (c * S ·) :=
  (hS.mul (.const c)).congr fun _ hf => hS.map_const_mul hf c

theorem sub (hS' : IsAverage S') : IsAverage fun f => S f - S' f :=
  (hS.add (hS'.const_mul (-1))).congr fun _ _ => by ring

theorem comp (y : X → Y) (hy : Measurable y := by fun_prop) :
    IsAverage fun f => S fun x => f (y x) :=
  have ⟨_, _, hi, e⟩ := hS
  (integral hi (y ·.2)).congr fun _ hf => (e _ (hf.comp y)).symm

/-- Averaging over one variable keeps a function bounded and measurable in the other. -/
theorem isBdd (hF : IsBdd F) : IsBdd fun y => S fun x => F (x, y) := by
  obtain ⟨⟨μ, _, hi, e⟩, hm, C, hC⟩ := And.intro hS hF
  --> μ : Measure (ℂ × X);  left✝ : SFinite μ;  hi : Integrable (fun x => x.1) μ
  --> e : ∀ (f : X → ℂ), IsBdd f → S f = ∫ (p : ℂ × X), p.1 * f p.2 ∂μ;  hm : Measurable F;  C : ℝ
  --> hC : ∀ (x : X × Y), ‖F x‖ ≤ C
  simp only [fun y => e _ (hF.comp (·, y))]
  --> ⊢ IsBdd fun y => ∫ (p : ℂ × X), p.1 * F (p.2, y) ∂μ
  exact ⟨(StronglyMeasurable.integral_prod_right
      (Measurable.stronglyMeasurable (by fun_prop))).measurable, _,
    fun _ => norm_integral_le_of_norm_le (hi.norm.mul_const C)
      (.of_forall fun _ => norm_mul_le_of_le le_rfl (hC _))⟩

/-- **Fubini's theorem**: an average commutes with a dominated integral. -/
theorem map_integral {ν : Measure Y} [SFinite ν] {b : Y → ℝ} (hm : Measurable F)
    (hb : Integrable b ν) (le : ∀ p, ‖F p‖ ≤ b p.2) :
    S (fun x => ∫ y, F (x, y) ∂ν) = ∫ y, S (fun x => F (x, y)) ∂ν := by
  obtain ⟨μ, _, hi, e⟩ := hS
  --> μ : Measure (ℂ × X);  left✝ : SFinite μ;  hi : Integrable (fun x => x.1) μ
  --> e : ∀ (f : X → ℂ), IsBdd f → S f = ∫ (p : ℂ × X), p.1 * f p.2 ∂μ
  rw [e _ ⟨hm.stronglyMeasurable.integral_prod_right'.measurable, _,
    fun _ => norm_integral_le_of_norm_le hb (.of_forall fun _ => le _)⟩]
  --> ⊢ ∫ (p : ℂ × X), p.1 * ∫ (y : Y), F (p.2, y) ∂ν ∂μ = ∫ (y : Y), S fun x => F (x, y) ∂ν
  simp only [fun y => e (fun x => F (x, y)) ⟨by fun_prop, b y, fun _ => le _⟩, ← integral_const_mul]
  --> ⊢ ∫ (p : ℂ × X), ∫ (a : Y), p.1 * F (p.2, a) ∂ν ∂μ = ∫ (y : Y), ∫ (p : ℂ × X), p.1 * F (p.2, y) ∂μ ∂ν
  exact integral_integral_swap
    ((hi.norm.mul_prod hb).mono' (Measurable.aestronglyMeasurable (by fun_prop))
      (.of_forall fun _ => norm_mul_le_of_le le_rfl (le _)))

/-- Two averages commute. -/
theorem comm (hT : IsAverage T) (hF : IsBdd F) :
    S (fun x => T fun y => F (x, y)) = T fun y => S fun x => F (x, y) := by
  obtain ⟨⟨μ, _, hi, e⟩, hm, C, hC⟩ := And.intro hT hF
  --> μ : Measure (ℂ × Y);  left✝ : SFinite μ;  hi : Integrable (fun x => x.1) μ
  --> e : ∀ (f : Y → ℂ), IsBdd f → T f = ∫ (p : ℂ × Y), p.1 * f p.2 ∂μ;  hm : Measurable F;  C : ℝ
  --> hC : ∀ (x : X × Y), ‖F x‖ ≤ C
  simp only [e _ (hS.isBdd hF), fun x => e _ (hF.comp (x, ·)),
    ← fun y => hS.map_const_mul (hF.comp (·, y))]
  --> ⊢ (S fun x => ∫ (p : ℂ × Y), p.1 * F (x, p.2) ∂μ) = ∫ (p : ℂ × Y), S fun x => p.1 * F (x, p.2) ∂μ
  exact hS.map_integral (F := fun p : X × ℂ × Y => p.2.1 * F (p.1, p.2.2)) (by fun_prop)
    (hi.norm.mul_const C) fun _ => norm_mul_le_of_le le_rfl (hC _)

/-- An average of averages is an average over the pairs. -/
theorem prod (hT : IsAverage T) : IsAverage fun F => S fun x => T fun y => F (x, y) := by
  obtain ⟨⟨μ, _, hi, e⟩, μ', _, hi', e'⟩ := And.intro hS hT
  --> μ : Measure (ℂ × X);  left✝¹ : SFinite μ;  hi : Integrable (fun x => x.1) μ
  --> e : ∀ (f : X → ℂ), IsBdd f → S f = ∫ (p : ℂ × X), p.1 * f p.2 ∂μ;  μ' : Measure (ℂ × Y)
  --> left✝ : SFinite μ';  hi' : Integrable (fun x => x.1) μ'
  --> e' : ∀ (f : Y → ℂ), IsBdd f → T f = ∫ (p : ℂ × Y), p.1 * f p.2 ∂μ'
  refine (integral (hi.mul_prod hi') fun p => (p.1.2, p.2.2)).congr fun F hF =>
    .trans ?_ (e _ (hT.isBdd (hF.comp Prod.swap))).symm
  --> F : X × Y → ℂ;  hF : IsBdd F
  --> ⊢ ∫ (y : (ℂ × X) × ℂ × Y), y.1.1 * y.2.1 * F (y.1.2, y.2.2) ∂μ.prod μ' = ∫ (p : ℂ × X), p.1 * T fun x => F (x, p.2).swap ∂μ
  rw [integral_prod _ ((hF.comp _).integrable_mul (hi.mul_prod hi'))]
  --> ⊢ ∫ (x : ℂ × X), ∫ (y : ℂ × Y), (x, y).1.1 * (x, y).2.1 * F ((x, y).1.2, (x, y).2.2) ∂μ' ∂μ = …
  simp only [Prod.swap, fun x => e' _ (hF.comp (x, ·)), mul_assoc, integral_const_mul]

theorem map_add (hf : IsBdd f) (hg : IsBdd g) : S (fun x => f x + g x) = S f + S g := by
  obtain ⟨_, _, hi, e⟩ := hS
  --> w✝ : Measure (ℂ × X);  left✝ : SFinite w✝;  hi : Integrable (fun x => x.1) w✝
  --> e : ∀ (f : X → ℂ), IsBdd f → S f = ∫ (p : ℂ × X), p.1 * f p.2 ∂w✝
  simp only [e _ hf, e _ hg, e _ (hf.add hg), mul_add]
  --> ⊢ ∫ (p : ℂ × X), p.1 * f p.2 + p.1 * g p.2 ∂w✝ = ∫ (p : ℂ × X), p.1 * f p.2 ∂w✝ + ∫ (p : ℂ × X), p.1 * g p.2 ∂w✝
  exact integral_add ((hf.comp Prod.snd).integrable_mul hi) ((hg.comp Prod.snd).integrable_mul hi)

theorem map_sub (hf : IsBdd f) (hg : IsBdd g) : S (fun x => f x - g x) = S f - S g :=
  eq_sub_of_add_eq (by simp only [← hS.map_add (hf.sub hg) hg, sub_add_cancel])

end IsAverage

/-- The energy of the source `S`, for the pair potential `e`. -/
def selfEnergy (e : X × X → ℂ) (S : (X → ℂ) → ℂ) : ℂ := S fun y => S fun x => e (x, y)

/-- The source `S` has at most the mass `m`, and its potential is within `ε` of `L`. -/
structure IsNearSource (e : X × X → ℂ) (L : X → ℂ) (S : (X → ℂ) → ℂ) (ε m : ℝ) : Prop where
  average : IsAverage S
  near (y : X) : ‖S (fun x => e (x, y)) - L y‖ ≤ ε
  mass {f : X → ℂ} {M : ℝ} : Measurable f → (∀ x, ‖f x‖ ≤ M) → ‖S f‖ ≤ m * M

variable {e : X × X → ℂ} {L : X → ℂ} {ε ε' m m' : ℝ} (he : IsBdd e)
  (symm : ∀ x y, e (x, y) = e (y, x))
include he symm

/-- The difference of two energies is the sum of the sources, in the difference of their
potentials. -/
theorem IsAverage.selfEnergy_sub (hS : IsAverage S) (hS' : IsAverage S') :
    letI d (y) := S (fun x => e (x, y)) - S' fun x => e (x, y)
    Measurable d ∧ selfEnergy e S - selfEnergy e S' = S d + S' d := by
  have swap : S (fun y => S' fun x => e (x, y)) = _ := .trans (by simp only [symm]) (hS.comm hS' he)
  --> swap : (S fun y => S' fun x => e (x, y)) = S' fun y => S fun x => e (x, y)
  rw [hS.map_sub (hS.isBdd he) (hS'.isBdd he), hS'.map_sub (hS.isBdd he) (hS'.isBdd he), swap]
  --> ⊢ … ∧ selfEnergy e S - selfEnergy e S' = ((S fun y => S fun x => e (x, y)) - S' fun y => S fun x => e (x, y)) + ((S' fun y => S fun x => e (x, y)) - S' fun y => S' fun x => e (x, y))
  exact ⟨((hS.isBdd he).sub (hS'.isBdd he)).measurable, (sub_add_sub_cancel ..).symm⟩

/-- The energies of two sources differ by at most the sum of their masses, times the sum of the
errors of their potentials. -/
theorem IsNearSource.dist_le (h : IsNearSource e L S ε m) (h' : IsNearSource e L S' ε' m') :
    dist (selfEnergy e S) (selfEnergy e S') ≤ (m + m') * (ε + ε') := by
  obtain ⟨hm, eq⟩ := h.average.selfEnergy_sub he symm h'.average
  --> hm : Measurable fun y => (S fun x => e (x, y)) - S' fun x => e (x, y)
  --> eq : selfEnergy e S - selfEnergy e S' = (S fun y => (S fun x => e (x, y)) - S' fun x => e (x, y)) + S' fun y => (S fun x => e (x, y)) - S' fun x => e (x, y)
  have near (y) := norm_sub_le_of_le (h.near y) (h'.near y)
  --> near : ∀ (y : X), ‖(S fun x => e (x, y)) - L y - ((S' fun x => e (x, y)) - L y)‖ ≤ ε + ε'
  simp only [sub_sub_sub_cancel_right] at near
  --> near : ∀ (y : X), ‖(S fun x => e (x, y)) - S' fun x => e (x, y)‖ ≤ ε + ε'
  grw [dist_eq_norm, eq, norm_add_le, h.mass hm near, h'.mass hm near, add_mul]

/-- Let the source `S c` have an error like `c²`, and a mass like `1 / c`. Then its energy stays
near that of `S 1`, although the mass diverges. The fractions are the sums of two geometric
series. -/
theorem IsNearSource.dist_finer_le {S : ℝ → (X → ℂ) → ℂ} (pos : 0 ≤ ε * m ∧ 0 ≤ ε * m')
    (h : ∀ c ∈ Set.Ioc 0 1, IsNearSource e L (S c) (ε * c ^ 2) (m + m' / c)) (k : ℕ) :
    dist (selfEnergy e (S (4⁻¹ ^ k))) (selfEnergy e (S 1)) ≤ ε * (34 / 15 * m + 85 / 12 * m') := by
  have each (k : ℕ) := h (4⁻¹ ^ k) ⟨by positivity, pow_le_one₀ (by positivity) (by norm_num)⟩
  --> each : ∀ (k : ℕ), IsNearSource e L (S (4⁻¹ ^ k)) (ε * (4⁻¹ ^ k) ^ 2) (m + m' / 4⁻¹ ^ k)
  obtain ⟨_, _⟩ := pos
  --> left✝ : 0 ≤ ε * m;  right✝ : 0 ≤ ε * m'
  refine le_trans ?_ (sub_le_self _
    (by positivity : 0 ≤ ε * m * (34 / 15 * (4⁻¹ ^ k) ^ 2) + ε * m' * (85 / 12 * 4⁻¹ ^ k)))
  --> ⊢ … ≤ ε * (34 / 15 * m + 85 / 12 * m') - (ε * m * (34 / 15 * (4⁻¹ ^ k) ^ 2) + ε * m' * (85 / 12 * 4⁻¹ ^ k))
  induction k with
  --> ⊢ dist (selfEnergy e (S (4⁻¹ ^ 0))) (selfEnergy e (S 1)) ≤ ε * (34 / 15 * m + 85 / 12 * m') - (ε * m * (34 / 15 * (4⁻¹ ^ 0) ^ 2) + ε * m' * (85 / 12 * 4⁻¹ ^ 0))
  | zero => simp; /-> ⊢ ε * m * (34 / 15) + ε * m' * (85 / 12) ≤ ε * (34 / 15 * m + 85 / 12 * m') -/ linarith
  | succ k ih =>
    --> ih : dist (selfEnergy e (S (4⁻¹ ^ k))) (selfEnergy e (S 1)) ≤ ε * (34 / 15 * m + 85 / 12 * m') - (ε * m * (34 / 15 * (4⁻¹ ^ k) ^ 2) + ε * m' * (85 / 12 * 4⁻¹ ^ k))
    --> ⊢ dist (selfEnergy e (S (4⁻¹ ^ (k + 1)))) (selfEnergy e (S 1)) ≤ ε * (34 / 15 * m + 85 / 12 * m') - (ε * m * (34 / 15 * (4⁻¹ ^ (k + 1)) ^ 2) + ε * m' * (85 / 12 * 4⁻¹ ^ (k + 1)))
    grw [dist_triangle _ (selfEnergy e (S (4⁻¹ ^ k))), ih, (each _).dist_le he symm (each k),
      pow_succ _ k]
    --> ⊢ (m + m' / (4⁻¹ ^ k * 4⁻¹) + (m + m' / 4⁻¹ ^ k)) * (ε * (4⁻¹ ^ k * 4⁻¹) ^ 2 + ε * (4⁻¹ ^ k) ^ 2) + (ε * (34 / 15 * m + 85 / 12 * m') - (ε * m * (34 / 15 * (4⁻¹ ^ k) ^ 2) + ε * m' * (85 / 12 * 4⁻¹ ^ k))) ≤ ε * (34 / 15 * m + 85 / 12 * m') - (ε * m * (34 / 15 * (4⁻¹ ^ k * 4⁻¹) ^ 2) + ε * m' * (85 / 12 * (4⁻¹ ^ k * 4⁻¹)))
    exact le_of_eq (by field)

end Jellium.Math

end Jellium.Math.Analysis.Average

section Jellium.Math.Analysis.ProductNorms

/-!
# Norms on product spaces, and integrals in polar coordinates

We can take the `L²` norm of a function of several variables in any order. The
statement `NormLe μ f a` says that `f` has at most the norm `a`.

## Main statements

* `exists_slices` and `normLe_of_slices`: Fubini's theorem for norms.
* `normLe_radial_mul` and `integralLe_outside`: integrals over space, from integrals over the
  radius.
* `mul_le_integral_of_strip`: the integral of a nonnegative analytic function bounds its values.
-/

open MeasureTheory Real Metric
open scoped Shortcuts

namespace Jellium.Math

variable {X Z : Type} [MeasurableSpace X] [MeasurableSpace Z] {μ : Measure X} {μ' : Measure Z}
  {a b : ℝ}

theorem normLe_sqrt {f : X → ℝ} (hi : Integrable f μ) (pos : ∀ x, 0 ≤ f x) (le : ∫ x, f x ∂μ ≤ a) :
    NormLe μ (fun x => √(f x)) √a :=
  .of_sq_le ((Complex.continuous_ofReal.comp continuous_sqrt).comp_aestronglyMeasurable hi.1) hi
    (by simp [pos]) le

variable [SFinite μ] [SFinite μ']

/-- The norm of a function of two variables is that of the norms of its slices. -/
theorem exists_slices {F : X × Z → ℂ} (h : NormLe (μ.prod μ') F a) :
    ∃ g : X → ℂ, NormLe μ g a ∧ ∀ᵐ x ∂μ, NormLe μ' (fun z => F (x, z)) ‖g x‖ := by
  have hi := h.integrable_sq
  --> hi : Integrable (fun x => ‖F x‖ ^ 2) (μ.prod μ')
  refine ⟨_, (normLe_sqrt hi.integral_prod_left (fun _ => by positivity)
    (integral_prod _ hi).ge).mono h.le, ?_⟩
  --> ⊢ ∀ᵐ (x : X) ∂μ, NormLe μ' (fun z => F (x, z)) ‖↑√(∫ (y : Z), ‖F (x, y)‖ ^ 2 ∂μ')‖
  filter_upwards [hi.prod_right_ae, h.memLp.aestronglyMeasurable.prodMk_left] with x hi hm
  --> x : X;  hi : Integrable (fun y => ‖F (x, y)‖ ^ 2) μ'
  --> hm : AEStronglyMeasurable (fun y => F (x, y)) μ'
  exact .mono (.of_sq_le hm hi (.of_forall fun _ => le_rfl) le_rfl) (Complex.re_le_norm (√_ : ℝ))

/-- If `g` bounds the norms of the slices of a function of two variables, then its norm bounds that
of the whole function. -/
theorem normLe_of_slices {F : X × Z → ℂ} {g : X → ℂ} (hg : NormLe μ g a)
    (h : ∀ x, NormLe μ' (fun z => F (x, z)) ‖g x‖) (hF : AEStronglyMeasurable F (μ.prod μ')) :
    NormLe (μ.prod μ') F a :=
  .mono (.prod hF hg.integrable_sq fun x => ⟨(h x).integrable_sq, (h x).integral_le⟩) hg.le

theorem normLe_tensor {f : X → ℂ} {g : Z → ℂ} (hf : NormLe μ f a) (hg : NormLe μ' g b) :
    NormLe (μ.prod μ') (fun p => f p.1 * g p.2) (a * b) :=
  mul_comm a b ▸ normLe_of_slices (hf.const_mul (Complex.norm_of_nonneg hg.nonneg).le)
    (fun x => (hg.const_mul (le_refl ‖f x‖)).mono (by simp [abs_of_nonneg hg.nonneg, mul_comm]))
    (hf.memLp.aestronglyMeasurable.comp_fst.mul hg.memLp.aestronglyMeasurable.comp_snd)

/-- The mean square on the sphere of radius `k`. -/
noncomputable def sphereSq (g : Space → ℂ) (k : ℝ) : ℝ := ∫ ω, ‖g (k • ω)‖ ^ 2 ∂𝕊

/-- The norm of `g` under a radial weight `R` depends only on its mean squares on the spheres. Here
`F` is any integrable bound on the radial integrand. -/
theorem normLe_radial_mul {R F : ℝ → ℝ} {g : Space → ℂ} (hR : Measurable R) (hg : Continuous g)
    (hF : IntegrableOn F (.Ioi 0)) (le : ∀ k > 0, k ^ 2 * (R k ^ 2 * sphereSq g k) ≤ F k) :
    NormLe volume (fun q => R ‖q‖ * g q) √(4 * π * ∫ k in .Ioi 0, F k) := by
  let f (q : Space) := ‖R ‖q‖ * g q‖ ^ 2
  have hf : Measurable f := by fun_prop
  have mean := ae_restrict_of_forall_mem (μ := volume) measurableSet_Ioi fun k (hk : 0 < k) =>
    show ‖k ^ 2 • ∫ n, f (k • n) ∂𝕊‖ ≤ F k by
      rw [norm_of_nonneg (by positivity)]
      --> ⊢ k ^ 2 • ∫ (n : Dir), f (k • ↑n) ∂𝕊 ≤ F k
      simpa [f, Dir.norm_smul, abs_of_pos hk, mul_pow, integral_const_mul, sphereSq] using le k hk
  -- The square is integrable by Tonelli's theorem, in spherical coordinates.
  --> mean : ∀ᵐ (x : ℝ) ∂volume.restrict (Set.Ioi 0), ‖x ^ 2 • ∫ (n : Dir), f (x • ↑n) ∂𝕊‖ ≤ F x
  have hi : Integrable f := by
    have hm := (hf.comp measurePreserving_spherical.1).stronglyMeasurable
    --> hm : StronglyMeasurable (f ∘ fun p => p.1 • p.2)
    rw [← measurePreserving_spherical.integrable_comp hf.aestronglyMeasurable,
      integrable_prod_iff hm.aestronglyMeasurable,
      integrable_withDensity_iff_integrable_smul' (by fun_prop) (by simp)]
    --> ⊢ (∀ᵐ (x : ℝ) ∂radialMeasure, Integrable (fun y => (f ∘ fun p => p.1 • p.2) (x, y)) sphereMeasure) ∧ Integrable (fun x => (ENNReal.ofReal (x ^ 2)).toReal • ∫ (y : Space), ‖(f ∘ fun p => p.1 • p.2) (x, y)‖ ∂sphereMeasure) (volume.restrict (Set.Ioi 0))
    refine ⟨.of_forall fun k =>
        (integrable_sphere (f := fun ω => ‖R |k| * g (k • ω)‖ ^ 2) (by fun_prop)).congr
          (ae_sphere.mono fun ω h => by simp [f, norm_smul, h]),
      (hF.const_mul (4 * π)).mono' (.fun_mul (Measurable.aestronglyMeasurable (by fun_prop))
        hm.norm.integral_prod_right'.aestronglyMeasurable) (mean.mono fun k h => ?_)⟩
    --> k : ℝ;  h : ‖k ^ 2 • ∫ (n : Dir), f (k • ↑n) ∂𝕊‖ ≤ F k
    --> ⊢ ‖(ENNReal.ofReal (k ^ 2)).toReal • ∫ (y : Space), ‖(f ∘ fun p => p.1 • p.2) (k, y)‖ ∂sphereMeasure‖ ≤ 4 * π * F k
    grw [← h, integral_dir fun n => f (k • n)]
    --> ⊢ … ≤ 4 * π * ‖k ^ 2 • (4 * π)⁻¹ • ∫ (x : Space), f (k • x) ∂sphereMeasure‖
    exact le_of_eq (by simp [f, sq_nonneg, abs_of_pos pi_pos]; /-> ⊢ k ^ 2 * |∫ (y : Space), (|R ‖k • y‖| * ‖g (k • y)‖) ^ 2 ∂sphereMeasure| = 4 * π * (k ^ 2 * (π⁻¹ * 4⁻¹ * |∫ (x : Space), (|R ‖k • x‖| * ‖g (k • x)‖) ^ 2 ∂sphereMeasure|)) -/ field)
  refine .of_sq_le (Measurable.aestronglyMeasurable (by fun_prop)) hi
    (.of_forall fun _ => le_rfl) ?_
  --> ⊢ ∫ (x : Space), f x ≤ 4 * π * ∫ (k : ℝ) in Set.Ioi 0, F k
  grw [(integral_polar hi).2, ← norm_integral_le_of_norm_le hF mean, ← le_norm_self, smul_eq_mul]

/-- The integral of a radial function outside the ball of radius `R` is at most `Φ R`, if `Φ` stays
nonnegative and falls at least as fast as that integral. -/
theorem integralLe_outside {f Φ Φ' : ℝ → ℝ} {R : ℝ} (hf : Continuous f) (pos : ∀ r, 0 ≤ f r)
    (h : ∀ r ≥ R, HasDerivAt Φ (Φ' r) r ∧ 0 ≤ Φ r ∧ 4 * π * (r ^ 2 * f r) ≤ -Φ' r) :
    IntegralLe (fun x => (Set.Ici R).indicator f ‖x‖) (Φ R) := by
  -- The fundamental theorem of calculus bounds the integral up to each finite radius.
  have part : ∀ᶠ b in .atTop, ∫ r in R..b, ‖r ^ 2 * f r‖ ≤ Φ R / (4 * π) :=
    (Filter.eventually_ge_atTop R).mono fun b hb => by
      --> b : ℝ;  hb : R ≤ b  ⊢ ∫ (r : ℝ) in R..b, ‖r ^ 2 * f r‖ ≤ Φ R / (4 * π)
      have le := intervalIntegral.integral_le_sub_of_hasDeriv_right_of_le hb
        (fun r hr => (h r hr.1).1.fun_neg.continuousAt.continuousWithinAt)
        (fun r hr => (h r hr.1.le).1.fun_neg.hasDerivWithinAt)
        (Continuous.integrableOn_Icc (by fun_prop)) fun r hr => (h r hr.1.le).2.2
      --> le : ∫ (y : ℝ) in R..b, 4 * π * (y ^ 2 * f y) ≤ -Φ b - -Φ R
      rw [intervalIntegral.integral_const_mul] at le
      --> le : 4 * π * ∫ (x : ℝ) in R..b, x ^ 2 * f x ≤ -Φ b - -Φ R
      simp only [norm_of_nonneg (mul_nonneg (sq_nonneg _) (pos _)),
        le_div_iff₀' (by positivity : 0 < 4 * π)]
      --> ⊢ 4 * π * ∫ (r : ℝ) in R..b, r ^ 2 * f r ≤ Φ R
      linarith [(h b hb).2.1]
  have hi := integrableOn_Ioi_of_intervalIntegral_norm_bounded _ R
    (fun _ => Continuous.integrableOn_Ioc (by fun_prop)) Filter.tendsto_id part
  --> hi : IntegrableOn (fun x => x ^ 2 * f x) (Set.Ioi R) volume
  have whole := ((integrableOn_Ici_iff_integrableOn_Ioi enorm_ne_top).2 hi).integrable_indicator
    measurableSet_Ici
  --> whole : Integrable ((Set.Ici R).indicator fun x => x ^ 2 * f x) volume
  refine .mono (.of_eq ((integrable_fun_norm_addHaar volume).2 ?_) (integral_comp_norm_space _)) ?_
  --> ⊢ IntegrableOn (fun y => y ^ (Module.finrank ℝ Space - 1) • (Set.Ici R).indicator f y) (Set.Ioi 0) volume
  · simpa [← Set.indicator_mul_right _ fun r : ℝ => r ^ 2] using whole.integrableOn
  --> ⊢ 4 * π * ∫ (r : ℝ) in Set.Ioi 0, r ^ 2 * (Set.Ici R).indicator f r ≤ Φ R
  simp only [← Set.indicator_mul_right _ fun r : ℝ => r ^ 2]
  --> ⊢ 4 * π * ∫ (r : ℝ) in Set.Ioi 0, (Set.Ici R).indicator (fun j => j ^ 2 * f j) r ≤ Φ R
  grw [setIntegral_le_integral whole
      (.of_forall (Set.indicator_nonneg fun r _ => by positivity [pos r])),
    integral_indicator measurableSet_Ici, integral_Ici_eq_integral_Ioi, le_norm_self (∫ _ in _, _),
    norm_integral_le_integral_norm,
    le_of_tendsto (intervalIntegral_tendsto_integral_Ioi R hi.norm Filter.tendsto_id) part,
    mul_div_cancel₀ _ (by positivity)]

/-- A nonnegative even function that extends to a strip has no narrow peak. For any point `k` is a
node of some shifted midpoint rule with the step `c`, so `c * f k` is at most the integral plus the
error of that rule. -/
theorem mul_le_integral_of_strip {f : ℝ → ℝ} {Y M c : ℝ}
    (h : Strip Y (fun z => M / (Y ^ 2 + z.re ^ 2)) (f ·))
    (even : ∀ x, f (-x) = f x) (pos : ∀ x, 0 ≤ f x) (hc : 0 < c) (k : ℝ) :
    c * f k ≤ 2 * ((∫ x in .Ioi 0, f x) + π / Y * M * geomTail (2 * π * Y / c) 1) := by
  have hY := h.pos
  --> hY : 0 < Y
  let β (x : ℝ) := M / (Y ^ 2 + x ^ 2)
  have e : β = fun x => M / Y ^ 2 * (1 + (x / Y) ^ 2)⁻¹ := by ext; unfold β; /-> ⊢ M / (Y ^ 2 + x✝ ^ 2) = M / Y ^ 2 * (1 + (x✝ / Y) ^ 2)⁻¹ -/ field
  have hβ : Integrable β := e ▸ (integrable_inv_one_add_sq.comp_div hY.ne').const_mul _
  have hi := hβ.mono' h.continuous.aestronglyMeasurable (.of_forall h.norm_le)
  --> hi : Integrable (fun x => ↑(f x)) volume
  have decay (a x) : ‖(f (a + x) : ℂ)‖ * x ^ 2 ≤ M * (1 + (a / Y) ^ 2) := by
    grw [← (le_div_iff₀ (by positivity)).1 (h.norm_le (a + x)), mul_assoc, Complex.ofReal_re]
    --> ⊢ ‖↑(f (a + x))‖ * x ^ 2 ≤ ‖↑(f (a + x))‖ * ((Y ^ 2 + (a + x) ^ 2) * (1 + (a / Y) ^ 2))
    gcongr
    --> ⊢ x ^ 2 ≤ (Y ^ 2 + (a + x) ^ 2) * (1 + (a / Y) ^ 2)
    field_simp
    --> ⊢ x ^ 2 * Y ^ 2 ≤ (Y ^ 2 + (a + x) ^ 2) * (Y ^ 2 + a ^ 2)
    linarith [sq_nonneg (Y ^ 2 + a * (a + x))]
  -- Shift `k` to the first node. Adding the opposite shift keeps the function even.
  obtain ⟨a, rfl⟩ : ∃ a, a + midNode c 0 = k := ⟨_, sub_add_cancel ..⟩
  --> ⊢ c * f (a + midNode c 0) ≤ 2 * ((∫ (x : ℝ) in Set.Ioi 0, f x) + π / Y * M * geomTail (2 * π * Y / c) 1)
  have same (x) : (f (a + -x) + f (-a + -x) : ℂ) = f (a + x) + f (-a + x) := by
    rw [← even, ← even (-a + -x)]; /-> ⊢ ↑(f (-(a + -x))) + ↑(f (-(-a + -x))) = ↑(f (a + x)) + ↑(f (-a + x)) -/ ring_nf
  obtain ⟨sum, le⟩ := Strip.midpoint (β := fun x => β (a + x) + β (-a + x))
    ((h.comp_add a).add (h.comp_add (-a))) ((hβ.comp_add_left _).add (hβ.comp_add_left _)) same
    (fun x => (mul_le_mul_of_nonneg_right (norm_add_le ..) (sq_nonneg x)).trans
      ((add_mul ..).trans_le (add_le_add (decay ..) (decay ..)))) hc
  -- Both shifts keep the integrals.
  --> sum : Summable fun n => ↑(f (a + midNode c n)) + ↑(f (-a + midNode c n))
  --> le : ‖(∫ (x : ℝ) in Set.Ioi 0, ↑(f (a + x)) + ↑(f (-a + x))) - ↑c * ∑' (n : ℕ), (↑(f (a + midNode c n)) + ↑(f (-a + midNode c n)))‖ ≤ (∫ (x : ℝ), β (a + x) + β (-a + x)) * geomTail (2 * π * Y / c) 1
  have half := integral_of_even ((hi.comp_add_left a).fun_add (hi.comp_add_left (-a))) same
  --> half : ∫ (x : ℝ), ↑(f (a + x)) + ↑(f (-a + x)) = 2 * ∫ (x : ℝ) in Set.Ioi 0, ↑(f (a + x)) + ↑(f (-a + x))
  simp only [integral_add (hi.comp_add_left _) (hi.comp_add_left _),
    integral_add_left_eq_self fun x => (f x : ℂ), ← two_mul, mul_right_inj' (two_ne_zero' ℂ),
    integral_of_even hi (by simp [even])] at half
  --> half : 2 * ∫ (x : ℝ) in Set.Ioi 0, ↑(f x) = ∫ (x : ℝ) in Set.Ioi 0, ↑(f (a + x)) + ↑(f (-a + x))
  rw [← half, integral_add (hβ.comp_add_left _) (hβ.comp_add_left _), integral_add_left_eq_self,
    integral_add_left_eq_self, show ∫ x, β x = π / Y * M by
      rw [e, integral_const_mul, Measure.integral_comp_div fun x => (1 + x ^ 2)⁻¹]
      --> ⊢ M / Y ^ 2 * |Y| • ∫ (y : ℝ), (1 + y ^ 2)⁻¹ = π / Y * M
      simp [abs_of_pos hY]; /-> ⊢ M / Y ^ 2 * (Y * π) = π / Y * M -/ field,
    integral_complex_ofReal] at le
  --> le : ‖2 * ↑(∫ (x : ℝ) in Set.Ioi 0, f x) - …‖ ≤ (π / Y * M + π / Y * M) * geomTail (2 * π * Y / c) 1
  norm_cast at sum le
  --> sum : Summable fun x => f (a + midNode c x) + f (-a + midNode c x)
  --> le : ‖(2 * ∫ (x : ℝ) in Set.Ioi 0, f x) - c * ∑' (a_1 : ℕ), (f (a + midNode c a_1) + f (-a + midNode c a_1))‖ ≤ …
  linear_combination (abs_le.1 le).1 +
    c * (sum.le_tsum 0 (fun _ _ => add_nonneg (pos _) (pos _)) + pos (-a + midNode c 0))

end Jellium.Math

end Jellium.Math.Analysis.ProductNorms

section Jellium.Math.Analysis.WavePacket

/-!
# Covariances between wave packets

A wide wave packet picks out the spectral density of a stationary covariance, which is therefore
positive semidefinite too.

This is the easy half of Bochner's theorem. A plane wave isn't integrable, so we damp it with a
Gaussian, and then let that widen.

## Main statements

* `IsPSD.avg`: a kernel stays positive when we smear both of its arguments.
* `tendsto_wavePacket`: the mean of `f (x - y)` in a normalised packet tends to `hat f q`.
-/

open MeasureTheory Filter Topology
open scoped Shortcuts ComplexConjugate ComplexOrder

namespace Jellium.Math

variable {X Y S : Type}

namespace IsPSD

variable {K : X → X → ℂ}

variable [MeasurableSpace S]

/-- Superpositions of the points, with complex weights, again have a positive covariance. -/
theorem avg [MeasurableSpace X] (hK : IsPSD K) (hb : IsBdd fun p : X × X => K p.1 p.2)
    (W : Weight S) (D : Y → S → X) (hD : ∀ y, Measurable (D y)) :
    IsPSD fun y y' => W.pair.avg fun p => K (D y p.1) (D y' p.2) := by
  refine ⟨fun {ι} _ c y => ?_⟩
  --> ι : Type;  x✝ : Fintype ι;  c : ι → ℂ;  y : ι → Y
  --> ⊢ 0 ≤ ∑ i, ∑ j, c i * (starRingEnd ℂ) (c j) * W.pair.avg fun p => K (D (y i) p.1) (D (y j) p.2)
  have hi (i : ι × ι) := (IsBdd.const (c i.1 * conj (c i.2))).mul
    (hb.comp fun p : S × S => (D (y i.1) p.1, D (y i.2) p.2))
  --> hi : ∀ (i : ι × ι), IsBdd fun x => c i.1 * (starRingEnd ℂ) (c i.2) * K (D (y i.1) x.1, D (y i.2) x.2).1 (D (y i.1) x.1, D (y i.2) x.2).2
  choose C hC using fun i => (hi i).bounded
  --> C : ι × ι → ℝ
  --> hC : ∀ (i : ι × ι) (x : S × S), ‖c i.1 * (starRingEnd ℂ) (c i.2) * K (D (y i.1) x.1, D (y i.2) x.2).1 (D (y i.1) x.1, D (y i.2) x.2).2‖ ≤ C i
  refine (avg_nonneg
    (K := fun s t => ∑ i : ι × ι, c i.1 * conj (c i.2) * K (D (y i.1) s) (D (y i.2) t))
    ⟨fun {κ} _ a s =>
      (hK.nonneg (fun p : κ × ι => a p.1 * c p.2) fun p => D (y p.2) (s p.1)).trans_eq ?_⟩
    ⟨Finset.measurable_fun_sum _ fun i _ => (hi i).measurable, _,
      fun p => norm_sum_le_of_le _ fun i _ => hC i p⟩ W).trans_eq ?_
  --> κ : Type;  x✝ : Fintype κ;  a : κ → ℂ;  s : κ → S
  --> ⊢ ∑ i, ∑ j, a i.1 * c i.2 * (starRingEnd ℂ) (a j.1 * c j.2) * K (D (y i.2) (s i.1)) (D (y j.2) (s j.1)) = ∑ i, ∑ j, a i * (starRingEnd ℂ) (a j) * ∑ i_1, c i_1.1 * (starRingEnd ℂ) (c i_1.2) * K (D (y i_1.1) (s i)) (D (y i_1.2) (s j))
  · simp only [Fintype.sum_prod_type, Finset.mul_sum, map_mul, mul_mul_mul_comm (a _) (c _)]
    --> ⊢ ∑ x, ∑ x_1, ∑ x_2, ∑ x_3, a x * (starRingEnd ℂ) (a x_2) * (c x_1 * (starRingEnd ℂ) (c x_3)) * K (D (y x_1) (s x)) (D (y x_3) (s x_2)) = ∑ x, ∑ x_1, ∑ x_2, ∑ i, a x * (starRingEnd ℂ) (a x_1) * (c x_2 * (starRingEnd ℂ) (c i) * K (D (y x_2) (s x)) (D (y i) (s x_1)))
    simp only [mul_assoc]
    --> ⊢ ∑ x, ∑ x_1, ∑ x_2, ∑ x_3, a x * ((starRingEnd ℂ) (a x_2) * (c x_1 * ((starRingEnd ℂ) (c x_3) * …))) = ∑ x, ∑ x_1, ∑ x_2, ∑ x_3, a x * ((starRingEnd ℂ) (a x_1) * (c x_2 * ((starRingEnd ℂ) (c x_3) * K (D (y x_2) (s x)) (D (y x_3) (s x_1)))))
    exact Finset.sum_congr rfl fun _ _ => Finset.sum_comm
  --> ⊢ (W.pair.avg fun p => ∑ i, c i.1 * (starRingEnd ℂ) (c i.2) * K (D (y i.1) p.1) (D (y i.2) p.2)) = …
  · simp only [← Fintype.sum_prod_type', ← Weight.avg_const_mul]
    --> ⊢ … = ∑ x, W.pair.avg fun s => c x.1 * (starRingEnd ℂ) (c x.2) * K (D (y x.1) s.1) (D (y x.2) s.2)
    simp only [Weight.avg, Finset.mul_sum]
    --> ⊢ ∫ (s : S × S), ∑ i, W.pair.density s * (c i.1 * (starRingEnd ℂ) (c i.2) * K (D (y i.1) s.1) (D (y i.2) s.2)) ∂W.pair.μ = ∑ x, ∫ (s : S × S), W.pair.density s * (c x.1 * (starRingEnd ℂ) (c x.2) * K (D (y x.1) s.1) (D (y x.2) s.2)) ∂W.pair.μ
    exact integral_finsetSum _ fun i _ => (hi i).integrable_mul W.pair.integrable

end IsPSD

/-- Smearing a kernel commutes with removing a term of rank one. -/
theorem IsBdd.sub_rankOne [MeasurableSpace X] {K : X → X → ℂ} {f : X → ℂ}
    (hK : IsBdd fun p : X × X => K p.1 p.2) (hf : IsBdd f) (m : ℂ) :
    (IsBdd fun p : X × X => K p.1 p.2 - m * (f p.1 * conj (f p.2))) ∧
    ∀ {S : Type} [MeasurableSpace S] (W : Weight S) {D D' : S → X}, Measurable D → Measurable D' →
      W.pair.avg (fun p => K (D p.1) (D' p.2) - m * (f (D p.1) * conj (f (D' p.2)))) =
        W.pair.avg (fun p => K (D p.1) (D' p.2)) -
          m * (W.avg (f <| D ·) * conj (W.avg (f <| D' ·))) := by
  have h := (IsBdd.const m).mul ((hf.comp Prod.fst).mul (hf.comp Prod.snd).conjugate)
  --> h : IsBdd fun x => m * (f x.1 * (starRingEnd ℂ) (f x.2))
  refine ⟨hK.sub h, fun W D D' hD hD' => ?_⟩
  --> W : Weight S✝;  D D' : S✝ → X;  hD : Measurable D;  hD' : Measurable D'
  rw [← W.avg_pair_mul, ← Weight.avg_const_mul]
  --> ⊢ … = … - W.pair.avg fun s => m * (f (D s.1) * (starRingEnd ℂ) (f (D' s.2)))
  exact (hK.comp _ (hD.prodMap hD')).avg_sub (h.comp _ (hD.prodMap hD')) W.pair

/-- A wide wave packet measures the Fourier transform of a stationary kernel. -/
theorem tendsto_wavePacket {f : Space → ℂ} (hf : Integrable f) (q : Space) :
    Tendsto (fun a =>
        (∫ x, wavePacket q a x * ∫ y, conj (wavePacket q a y) * f (x - y)) / gaussianMass (a + a))
      (𝓝[>] 0) (𝓝 (hat f q)) := by
  have hi : Integrable fun r => fourierWave q r * f r := integrable_fourierWave_mul hf
  -- The mean is the Fourier integral of `f`, damped by a Gaussian that tends to 1.
  refine (tendsto_integral_filter_of_dominated_convergence (l := 𝓝[>] 0)
    (f := fun r => fourierWave q r * f r)
    (F := fun a r => gaussian (a / 2) r * (fourierWave q r * f r)) _
    (.of_forall fun a => (Continuous.aestronglyMeasurable (by fun_prop)).fun_mul hi.1)
    (eventually_nhdsWithin_of_forall fun a ha => .of_forall fun r =>
      norm_mul_le_of_le ((norm_gaussian _ _).trans_le (gaussian_le_one (half_pos ha).le r)) le_rfl)
    (hi.norm.const_mul 1) (.of_forall fun r =>
      tendsto_nhdsWithin_of_tendsto_nhds
        (Continuous.tendsto' (by fun_prop) _ _ (by simp [gaussian_zero])))).congr'
    (eventually_nhdsWithin_of_forall fun a (ha : 0 < a) => ?_)
  -- To see that, integrate first at a fixed `r = x - y`. This gives the packet's autocorrelation.
  --> a : ℝ;  ha : 0 < a  ⊢ ∫ (a_1 : Space), ↑(gaussian (a / 2) a_1) * (fourierWave q a_1 * f a_1) = … a
  refine eq_div_of_mul_eq (Complex.ofReal_ne_zero.2 (gaussianMass_pos (add_pos ha ha)).ne') ?_
  --> ⊢ (∫ (a_1 : Space), …) * ↑(gaussianMass (a + a)) = ∫ (x : Space), …
  obtain ⟨hb, hg⟩ := isBdd_wavePacket q ha
  --> hb : IsBdd (wavePacket q a);  hg : Integrable (wavePacket q a) volume
  conv_rhs => enter [2, x]; rw [← integral_sub_left_eq_self _ _ x, ← integral_const_mul]
  --> ⊢ … = ∫ (x : Space), ∫ (a_1 : Space), wavePacket q a x * ((starRingEnd ℂ) (wavePacket q a (x - a_1)) * f (x - (x - a_1))) ∂volume
  simp only [sub_sub_cancel, mul_comm (conj _), ← mul_assoc (wavePacket ..)]
  --> ⊢ … = ∫ (x : Space), ∫ (a_1 : Space), wavePacket q a x * f a_1 * … ∂volume
  rw [integral_integral_swap ((hb.comp _ measurable_sub).conjugate.integrable_mul (hg.mul_prod hf)),
    ← integral_mul_const]
  --> ⊢ ∫ (a_1 : Space), … * ↑(gaussianMass (a + a)) = ∫ (y : Space), ∫ (x : Space), wavePacket q a x * f y * (starRingEnd ℂ) (wavePacket q a (x - y)) ∂volume
  refine integral_congr_ae (.of_forall fun r => ?_)
  --> r : Space  ⊢ (fun a_1 => …) r = (fun y => …) r
  have h := integral_gaussian_mul_gaussian (add_pos ha ha) (-r)
  --> h : ∫ (x : Space), gaussian a x * gaussian a (x + -r) = gaussian (a * a / (a + a)) (-r) * gaussianMass (a + a)
  rw [gaussian_neg, show a * a / (a + a) = a / 2 by field] at h
  --> h : ∫ (x : Space), gaussian a x * gaussian a (x + -r) = gaussian (a / 2) r * gaussianMass (a + a)
  beta_reduce
  --> ⊢ ↑(gaussian (a / 2) r) * (fourierWave q r * f r) * ↑(gaussianMass (a + a)) = ∫ (x : Space), wavePacket q a x * f r * (starRingEnd ℂ) (wavePacket q a (x - r))
  rw [mul_right_comm, ← Complex.ofReal_mul, ← h, ← integral_complex_ofReal, ← integral_mul_const]
  --> ⊢ ∫ (a_1 : Space), ↑(gaussian a a_1 * gaussian a (a_1 + -r)) * (fourierWave q r * f r) = …
  refine integral_congr_ae (.of_forall fun x => ?_)
  --> x : Space  ⊢ (fun a_1 => …) x = (fun x => …) x
  simp only [wavePacket, map_mul, conj_fourierWave, Complex.conj_ofReal, Complex.ofReal_mul,
    ← sub_eq_add_neg, show fourierWave q r = fourierWave q x * fourierWave q (-(x - r)) by
      rw [← fourierWave_add, neg_sub, add_sub_cancel]]
  --> ⊢ ↑(gaussian a x) * ↑(gaussian a (x - r)) * (fourierWave q x * fourierWave q (-(x - r)) * f r) = fourierWave q x * ↑(gaussian a x) * f r * (fourierWave q (-(x - r)) * ↑(gaussian a (x - r)))
  ring

end Jellium.Math

end Jellium.Math.Analysis.WavePacket

section Jellium.Assertions

/-!
# Finding hypotheses among the assertions of the numerics

The checker turns each definition in numerics.py into a Lean definition in the namespace `Numerics`.
It verifies the assertions of that file in ball arithmetic, and lets us assume their conjunction,
`Facts`. Lean knows nothing else about the data, so our proofs hold for any certificate that passes.

A theorem about the numerics takes a structure, whose fields restate some of the assertions. The
tactic `assertions` fills in such a structure, whatever the order and grouping of the assertions.
-/

namespace Jellium

open Lean Meta in
/-- Like `assumption`, but looks inside conjunctions, such as `Facts`. To keep Lean from unfolding
the numerics in vain, it begins with the parts that mention the same quantities as the goal. -/
elab "assertion" : tactic => Elab.Tactic.liftMetaFinishingTactic fun goal => do
  let expand (e : Expr) : MetaM Expr := do deltaExpand (← instantiateMVars e) (`Jellium).isPrefixOf
  let names (e : Expr) := e.getUsedConstants.toList.filter (·.getPrefix == `Numerics)
  let target ← expand (← goal.getType)
  let wanted := names target
  let fits (h : Expr) : MetaM Bool := do isDefEq (← inferType h) (← goal.getType)
  let mut todo := (← getLocalHyps).toList
  let mut others := []
  repeat
    let h :: rest := todo | break
    let type ← whnfR (← inferType h)
    let type := (← delta? type (`Facts).isSuffixOf).getD type
    todo := rest
    if let some (p, q) := type.and? then
      todo := mkApp3 (.const ``And.left []) p q h :: mkApp3 (.const ``And.right []) p q h :: rest
    else
      let found := names (← expand type)
      let distance := (found.removeAll wanted ++ wanted.removeAll found).length
      if 0 < distance then others := (distance, h) :: others
      else if ← fits h then return ← goal.assign h
  -- A structure is better taken apart.
  unless isStructure (← getEnv) target.getAppFn'.constName do
    for (_, h) in (others.mergeSort (·.1 ≤ ·.1)).take 20 do
      if ← fits h then return ← goal.assign h
  throwError "This is not among the assertions."

/-- Builds nested structures out of assertions. -/
macro "assertions" : tactic => `(tactic| repeat' first | assertion | constructor)

end Jellium

end Jellium.Assertions

section Jellium.Math.Special.Evaluate

/-!
# The functions of `Functions.py` are exact

Where the recurrence for `jₙ` is unstable, its value is written as a partial sum of the power series
plus a remainder. The remainder is known to be small, so clamping it changes nothing, except that it
shrinks the ball of the numerics.

So `up_bessel_eq` is an equation, and its users have no error of truncation to carry.
-/

open Numerics Real
open scoped Shortcuts

namespace Jellium.Math

variable {r : ℝ}

theorem up_tight_eq {x : ℝ} (h : |x| ≤ 1) : up_tight x = x := by
  have h₁ := arctan_mono (abs_le.1 h).1
  --> h₁ : arctan (-1) ≤ arctan x
  have h₂ := arctan_mono (abs_le.1 h).2
  --> h₂ : arctan x ≤ arctan 1
  simp only [arctan_neg, arctan_one] at h₁ h₂
  --> h₁ : -(π / 4) ≤ arctan x;  h₂ : arctan x ≤ π / 4
  rw [up_tight, min_eq_right (by linarith [pi_le_four]), max_eq_right (by linarith [pi_le_four]),
    ← tan_eq_sin_div_cos, tan_arctan]

/-- Running the recurrence in strides changes only the sizes of the balls, and not the value. -/
theorem up_leap_eq (k : ℕ) (c s a b : ℝ) : up_leap k c s a b = up_recur k c s a b := by
  have zero (c a b) : up_recur 0 c s a b = a := by rw [up_recur, ite_eq_left rfl]
  have step (n c a b) : up_recur (n + 1) c s a b = up_recur n (c + s) s b (c * b - a) := by
    rw [up_recur, ite_eq_right n.succ_ne_zero, Nat.add_sub_cancel]
  -- The recurrence is linear in its starting values, and can be restarted at any step.
  have linear (n c a b) : a * up_recur n c s 1 0 + b * up_recur n c s 0 1 = up_recur n c s a b := by
    induction n generalizing c a b with
    --> ⊢ a * up_recur 0 c s 1 0 + b * up_recur 0 c s 0 1 = up_recur 0 c s a b
    | zero => simp [zero]
    --> ih : ∀ (c a b : ℝ), a * up_recur n c s 1 0 + b * up_recur n c s 0 1 = up_recur n c s a b
    --> ⊢ a * up_recur (n + 1) c s 1 0 + b * up_recur (n + 1) c s 0 1 = up_recur (n + 1) c s a b
    | succ n ih => rw [step, step, step, ← ih _ b, ← ih _ 1 (_ - _), ← ih _ 0 (_ - _)]; /-> ⊢ a * (0 * up_recur n (c + s) s 1 0 + (c * 0 - 1) * up_recur n (c + s) s 0 1) + b * (1 * up_recur n (c + s) s 1 0 + (c * 1 - 0) * up_recur n (c + s) s 0 1) = b * up_recur n (c + s) s 1 0 + (c * b - a) * up_recur n (c + s) s 0 1 -/ ring
  have add (n m : ℕ) (c a b) : up_recur (n + m) c s a b =
      up_recur n (c + m * s) s (up_recur m c s a b) (up_recur (m + 1) c s a b) := by
    induction m generalizing c a b <;> simp [*, ← add_assoc, add_mul, add_right_comm c s]
  induction k using Nat.strong_induction_on generalizing c a b with | _ k ih
  --> ih : ∀ m < k, ∀ (c a b : ℝ), up_leap m c s a b = up_recur m c s a b
  rw [up_leap]
  --> ⊢ (if k < 16 then (fun n => a * up_recur n c s 1 0 + b * up_recur n c s 0 1) k else up_leap (k - 16) (c + 16 * s) s ((fun n => a * up_recur n c s 1 0 + b * up_recur n c s 0 1) 16) ((fun n => a * up_recur n c s 1 0 + b * up_recur n c s 0 1) 17)) = up_recur k c s a b
  simp only [linear, ite_eq_left_iff, not_lt]
  --> ⊢ 16 ≤ k → up_leap (k - 16) (c + 16 * s) s (up_recur 16 c s a b) (up_recur 17 c s a b) = up_recur k c s a b
  exact fun h => (ih _ (by omega) ..).trans (by simpa [h] using (add (k - 16) 16 c a b).symm)

/-- The recurrence upwards from the orders `n` and `n + 1`. -/
theorem up_recur_rise (hr : r ≠ 0) (k n : ℕ) :
    up_recur k ((2 * n + 3) / r) (2 / r) (bessel n r) (bessel (n + 1) r) = bessel (n + k) r := by
  induction k generalizing n with
  --> ⊢ up_recur 0 ((2 * ↑n + 3) / r) (2 / r) (bessel n r) (bessel (n + 1) r) = bessel (n + 0) r
  | zero => rw [up_recur, ite_eq_left rfl, add_zero]
  | succ k ih =>
    --> ih : ∀ (n : ℕ), up_recur k ((2 * ↑n + 3) / r) (2 / r) (bessel n r) (bessel (n + 1) r) = bessel (n + k) r
    --> ⊢ up_recur (k + 1) ((2 * ↑n + 3) / r) (2 / r) (bessel n r) (bessel (n + 1) r) = bessel (n + (k + 1)) r
    rw [up_recur, ite_eq_right k.succ_ne_zero, div_mul_eq_mul_div, ← bessel_recurrence,
      mul_div_cancel_left₀ _ hr, add_sub_cancel_left, ← add_assoc, add_right_comm n k, ← ih (n + 1)]
    --> ⊢ up_recur (k + 1 - 1) ((2 * ↑n + 3) / r + 2 / r) (2 / r) (bessel (n + 1) r) (bessel (n + 2) r) = up_recur k ((2 * ↑(n + 1) + 3) / r) (2 / r) (bessel (n + 1) r) (bessel (n + 1 + 1) r)
    exact congrArg (up_recur k · _ _ _) (by push_cast; /-> ⊢ (2 * ↑n + 3) / r + 2 / r = (2 * (↑n + 1) + 3) / r -/ ring)

/-- The recurrence downwards from the orders `n + 1` and `n`. -/
theorem up_recur_fall (hr : r ≠ 0) {k n : ℕ} (h : k ≤ n) :
    up_recur (k + 1) ((2 * n + 1) / r) (-2 / r) (bessel (n + 1) r) (bessel n r) =
      bessel (n - k) r := by
  induction k generalizing n with
  --> h : 0 ≤ n
  --> ⊢ up_recur (0 + 1) ((2 * ↑n + 1) / r) (-2 / r) (bessel (n + 1) r) (bessel n r) = bessel (n - 0) r
  | zero => rw [up_recur, ite_eq_right (by simp), up_recur, ite_eq_left rfl, Nat.sub_zero]
  | succ k ih =>
    --> ih : ∀ {n : ℕ}, k ≤ n → up_recur (k + 1) ((2 * ↑n + 1) / r) (-2 / r) (bessel (n + 1) r) (bessel n r) = bessel (n - k) r
    --> h : k + 1 ≤ n
    --> ⊢ up_recur (k + 1 + 1) ((2 * ↑n + 1) / r) (-2 / r) (bessel (n + 1) r) (bessel n r) = bessel (n - (k + 1)) r
    obtain ⟨n, rfl⟩ := Nat.exists_eq_add_one.2 (k.succ_pos.trans_le h)
    --> h : k + 1 ≤ n + 1
    --> ⊢ up_recur (k + 1 + 1) ((2 * ↑(n + 1) + 1) / r) (-2 / r) (bessel (n + 1 + 1) r) (bessel (n + 1) r) = bessel (n + 1 - (k + 1)) r
    rw [up_recur, ite_eq_right (by simp),
      show (2 * (n + 1 : ℕ) + 1 : ℝ) = 2 * n + 3 by push_cast; ring, div_mul_eq_mul_div,
      ← bessel_recurrence, mul_div_cancel_left₀ _ hr, add_sub_cancel_right, Nat.add_sub_add_right n,
      ← ih (by omega)]
    --> ⊢ up_recur (k + 1 + 1 - 1) ((2 * ↑n + 3) / r + -2 / r) (-2 / r) (bessel (n + 1) r) (bessel n r) = up_recur (k + 1) ((2 * ↑n + 1) / r) (-2 / r) (bessel (n + 1) r) (bessel n r)
    exact congrArg (up_recur (k + 1) · _ _ _) (by ring)

/-- `up_bessel_series` returns its last argument, if that is what remains of `jₙ(r)` after `k` terms
of its series. -/
theorem up_bessel_series_eq (hr : 0 < r) (n K k : ℕ) {v : ℝ}
    (hv : v = r ^ n * (besselRed n r - ∑ i ∈ .range k, besselTerm n r i)) :
    up_bessel_series K k n (-r * r / 2) (r ^ n * besselTerm n r k) v = v := by
  induction K generalizing k v with
  | zero =>
    --> ⊢ up_bessel_series 0 k n (-r * r / 2) (r ^ n * besselTerm n r k) v = v
    rw [up_bessel_series, ite_eq_left rfl, up_tight_eq, mul_div_cancel₀]
    --> ⊢ r ^ n * besselTerm n r k ≠ 0
    · simp [besselTerm, hr.ne', k.factorial_ne_zero, (besselLead_pos _).ne']
    --> ⊢ |v / (r ^ n * besselTerm n r k)| ≤ 1
    · rw [hv, mul_div_mul_left _ _ (by positivity), abs_div]
      --> ⊢ |besselRed n r - ∑ i ∈ Finset.range k, besselTerm n r i| / |besselTerm n r k| ≤ 1
      exact div_le_one_of_le₀
        (by simpa using (abs_besselRed_sub_sum_le n r k hr.le).trans (le_abs_self _)) (abs_nonneg _)
  | succ K ih =>
    --> ih : ∀ (k : ℕ) {v : ℝ}, v = r ^ n * (besselRed n r - ∑ i ∈ Finset.range k, besselTerm n r i) → up_bessel_series K k n (-r * r / 2) (r ^ n * besselTerm n r k) v = v
    --> ⊢ up_bessel_series (K + 1) k n (-r * r / 2) (r ^ n * besselTerm n r k) v = v
    rw [up_bessel_series, ite_eq_right K.succ_ne_zero, ← eq_sub_iff_add_eq']
    --> ⊢ up_bessel_series (K + 1 - 1) (k + 1) n (-r * r / 2) (r ^ n * besselTerm n r k * (-r * r / 2) / ↑((k + 1) * (2 * (n + k) + 3))) (v - r ^ n * besselTerm n r k) = v - r ^ n * besselTerm n r k
    convert ih (k + 1) (v := v - r ^ n * besselTerm n r k)
      (by rw [hv, Finset.sum_range_succ]; ring) using 2
    --> ⊢ K + 1 - 1 = K
    · rfl
    --> ⊢ r ^ n * besselTerm n r k * (-r * r / 2) / ↑((k + 1) * (2 * (n + k) + 3)) = r ^ n * besselTerm n r (k + 1)
    push_cast [besselTerm, ← add_assoc, besselLead_succ, Nat.factorial_succ, pow_succ _ k]
    --> ⊢ r ^ n * ((-r ^ 2 / 2) ^ k / ↑k.factorial * besselLead (n + k)) * (-r * r / 2) / ((↑k + 1) * (2 * (↑n + ↑k) + 3)) = r ^ n * ((-r ^ 2 / 2) ^ k * (-r ^ 2 / 2) / ((↑k + 1) * ↑k.factorial) * (besselLead (n + k) / (2 * (↑n + ↑k) + 3)))
    field

/-- The checker computes the spherical Bessel functions. -/
theorem up_bessel_eq (hr : 0 < r) (n : ℕ) : up_bessel n r = bessel n r := by
  have h := up_recur_rise hr.ne' n 0
  --> h : up_recur n ((2 * ↑0 + 3) / r) (2 / r) (bessel 0 r) (bessel (0 + 1) r) = bessel (0 + n) r
  simp only [Nat.cast_zero, mul_zero, zero_add] at h
  --> h : up_recur n (3 / r) (2 / r) (bessel 0 r) (bessel 1 r) = bessel n r
  simp only [up_bessel, ← mul_bessel_zero, mul_div_cancel_left₀ _ hr.ne', ← mul_bessel_one,
    up_leap_eq, ite_self, h]
  --> ⊢ (if min (0.9 * ↑n) (0.76 * ↑n + 4) + π / 1000 < r then bessel n r else up_bessel_series (n / 2 + 24) 0 n (-r * r / 2) ((2 * r) ^ n * ↑n.factorial / ↑(2 * n + 1).factorial) (bessel n r)) = bessel n r
  refine ite_eq_left_iff.2 fun _ => ?_
  --> x✝ : ¬min (0.9 * ↑n) (0.76 * ↑n + 4) + π / 1000 < r  ⊢ … = bessel n r
  convert up_bessel_series_eq hr n (n / 2 + 24) 0 (v := bessel n r) (by simp [bessel]) using 2
  --> ⊢ (2 * r) ^ n * ↑n.factorial / ↑(2 * n + 1).factorial = r ^ n * besselTerm n r 0
  push_cast [besselTerm, besselLead, add_zero, Nat.factorial_zero]
  --> ⊢ … = r ^ n * ((-r ^ 2 / 2) ^ 0 / 1 * (2 ^ n * ↑n.factorial / ↑(2 * n + 1).factorial))
  ring

/-- The checker takes `K` steps of Gegenbauer's recurrence. -/
theorem up_gegenbauer_eq (K k m : ℕ) (t : ℝ) :
    up_gegenbauer K k m t (gegenbauer m k t 1) (gegenbauer m (k + 1) t 1) =
      gegenbauer m (K + k) t 1 := by
  induction K generalizing k with
  --> ⊢ up_gegenbauer 0 k m t (gegenbauer m k t 1) (gegenbauer m (k + 1) t 1) = gegenbauer m (0 + k) t 1
  | zero => rw [up_gegenbauer, ite_eq_left rfl, zero_add]
  | succ K ih =>
    --> ih : ∀ (k : ℕ), up_gegenbauer K k m t (gegenbauer m k t 1) (gegenbauer m (k + 1) t 1) = gegenbauer m (K + k) t 1
    --> ⊢ up_gegenbauer (K + 1) k m t (gegenbauer m k t 1) (gegenbauer m (k + 1) t 1) = gegenbauer m (K + 1 + k) t 1
    rw [up_gegenbauer, ite_eq_right K.succ_ne_zero, add_right_comm K, add_assoc K, ← ih (k + 1)]
    --> ⊢ up_gegenbauer (K + 1 - 1) (k + 1) m t (gegenbauer m (k + 1) t 1) ((↑(2 * k + 2 * m + 3) * t * gegenbauer m (k + 1) t 1 - ↑(k + 1) * gegenbauer m k t 1) / ↑(k + 2 * m + 2)) = up_gegenbauer K (k + 1) m t (gegenbauer m (k + 1) t 1) (gegenbauer m (k + 1 + 1) t 1)
    push_cast [gegenbauer, mul_one]
    --> ⊢ up_gegenbauer K (k + 1) m t (gegenbauer m (k + 1) t 1) (((2 * ↑k + 2 * ↑m + 3) * t * gegenbauer m (k + 1) t 1 - (↑k + 1) * gegenbauer m k t 1) / (↑k + 2 * ↑m + 2)) = up_gegenbauer K (k + 1) m t (gegenbauer m (k + 1) t 1) (((2 * ↑k + 2 * ↑m + 3) * t * gegenbauer m (k + 1) t 1 - (↑k + 1) * gegenbauer m k t 1) / (↑k + 2 * ↑m + 2))
    rfl

theorem up_legendre_eq (l : ℕ) (t : ℝ) : up_legendre l t = legendre l t := up_gegenbauer_eq l 0 0 t

/-- The checker computes the associated Legendre functions. -/
theorem up_assoc_legendre_eq (l m : ℕ) (t : ℝ) : up_assoc_legendre l m t = assocLegendre l m t := by
  have h := up_gegenbauer_eq (l - m) 0 m t
  --> h : up_gegenbauer (l - m) 0 m t (gegenbauer m 0 t 1) (gegenbauer m (0 + 1) t 1) = gegenbauer m (l - m + 0) t 1
  simp only [gegenbauer, add_zero] at h
  --> h : up_gegenbauer (l - m) 0 m t 1 t = gegenbauer m (l - m) t 1
  push_cast [up_assoc_legendre, assocLegendre, h, up_gegenbauer_norm, gegenbauerNorm]
  --> ⊢ √(1 - t ^ 2) ^ m * gegenbauer m (l - m) t 1 / √(2 * (2 ^ m * ↑m.factorial) ^ 2 * ↑(l - m).factorial / ((2 * ↑(l - m) + 2 * ↑m + 1) * ↑(2 * m + (l - m)).factorial)) = √(1 - t ^ 2) ^ m * gegenbauer m (l - m) t 1 / √(2 * (2 ^ m * ↑m.factorial) ^ 2 * ↑(l - m).factorial / ((2 * ↑(l - m) + 2 * ↑m + 1) * ↑(2 * m + (l - m)).factorial))
  rfl

end Jellium.Math

end Jellium.Math.Special.Evaluate

section Jellium.Math.Special.MeanHarmonics

/-!
# Spherical harmonics with the mean square 1

A kernel on the sphere that depends only on the angle between its two points has the spherical
harmonics as its eigenfunctions, and its Legendre coefficients as the eigenvalues
(`integral_mul_sphY`). For a plane wave, these are spherical Bessel functions.

We restate this formula of Funk and Hecke, and the addition theorem of `Harmonics.lean`, for the
uniform probability `𝕊` on directions. That spares us all factors `4 π`.
-/

open MeasureTheory Real Finset
open Complex (I)
open scoped Shortcuts ComplexConjugate RealInnerProductSpace

namespace Jellium.Math

variable {l k n : ℕ} {m m' : ℤ} {c : ℝ}

/-- The solid harmonic whose mean square over the unit sphere is 1. -/
noncomputable def sphY (l : ℕ) (m : ℤ) (x : Space) : ℂ := √(4 * π) * solidY l m x

@[fun_prop]
theorem continuous_sphY : Continuous (sphY l m) := by unfold sphY; /-> ⊢ Continuous fun x => ↑√(4 * π) * solidY l m x -/ fun_prop

theorem conj_sphY_mul_eq (x y : Space) :
    conj (sphY l m x) * sphY k m' y = (4 * π) • (conj (solidY l m x) * solidY k m' y) := by
  rw [sphY, sphY, map_mul, Complex.conj_ofReal, mul_mul_mul_comm, ← Complex.ofReal_mul,
    mul_self_sqrt (by positivity), Complex.real_smul]

/-- The addition theorem. -/
theorem sum_conj_sphY_mul (l : ℕ) (ω ω' : Dir) :
    ∑ m ∈ Icc (-l : ℤ) l, conj (sphY l m ω) * sphY l m ω' =
      ((2 * l + 1) * legendre l ⟪ω.1, ω'⟫ : ℝ) := by
  simp only [conj_sphY_mul_eq, ← smul_sum, sum_conj_solidY_mul l ω.norm ω'.norm]
  --> ⊢ (4 * π) • ↑((2 * ↑l + 1) / (4 * π) * legendre l ⟪↑ω, ↑ω'⟫) = ↑((2 * ↑l + 1) * legendre l ⟪↑ω, ↑ω'⟫)
  simp [field]

/-- The formula of Funk and Hecke. -/
theorem integral_mul_sphY {f : ℝ → ℂ} (hf : Continuous f) (hm : m.natAbs ≤ l) (ω : Dir) :
    ∫ n, f ⟪ω.1, n⟫ * sphY l m n ∂𝕊 = (∫ c, legendre l c * f c ∂heightMeasure) * sphY l m ω := by
  rw [integral_dir fun x => f ⟪ω.1, x⟫ * sphY l m x, integral_height]
  --> ⊢ (4 * π)⁻¹ • ∫ (x : Space), f ⟪↑ω, x⟫ * sphY l m x ∂sphereMeasure = (∫ (c : ℝ) in -1..1, ↑(legendre l c) * f c) / 2 * sphY l m ↑ω
  simp only [sphY, mul_left_comm (f _), integral_const_mul, integral_mul_solidY hf ω.norm hm]
  --> ⊢ (4 * π)⁻¹ • (↑√(4 * π) * ((2 * ↑π * ∫ (t : ℝ) in -1..1, ↑(legendre l t) * f t) * solidY l m ↑ω)) = (∫ (t : ℝ) in -1..1, ↑(legendre l t) * f t) / 2 * (↑√(4 * π) * solidY l m ↑ω)
  push_cast [Complex.real_smul]; field

/-- Rayleigh's integral for the spherical Bessel function. -/
theorem integral_legendre_mul_cis (l : ℕ) (r : ℝ) :
    ∫ c, legendre l c * cis (r * c) ∂heightMeasure = I ^ l * bessel l r := by
  push_cast [integral_height, cis, mul_assoc, ofReal_bessel]
  --> ⊢ (∫ (c : ℝ) in -1..1, ↑(legendre l c) * Complex.exp (↑r * (↑c * I))) / 2 = I ^ l * cbessel l ↑r
  exact (congrArg (· / 2) (segmentFourier_legendre l r)).trans (by ring)

end Jellium.Math

end Jellium.Math.Special.MeanHarmonics

section Jellium.Math.Special.LegendreSlope

/-!
# Recurrences for Legendre's polynomials and their derivatives

We define the derivative as a multiple of a Gegenbauer polynomial, so that the proofs are algebraic.
-/

namespace Jellium.Math

/-- The derivative of a Legendre polynomial. -/
noncomputable def legendreSlope (l : ℕ) (c : ℝ) : ℝ := l * (l + 1) / 2 * gegenbauer 1 (l - 1) c 1

@[fun_prop]
theorem continuous_legendreSlope (l : ℕ) : Continuous (legendreSlope l) := by
  unfold legendreSlope; /-> ⊢ Continuous fun c => ↑l * (↑l + 1) / 2 * gegenbauer 1 (l - 1) c 1 -/ fun_prop

/-- Bonnet's recurrence. -/
theorem mul_legendre (l : ℕ) (c : ℝ) :
    (2 * l + 1) * (c * legendre l c) = (l + 1) * legendre (l + 1) c + l * legendre (l - 1) c := by
  cases l <;> push_cast [legendre, gegenbauer, Nat.add_sub_cancel] <;> field

/-- Two recurrences for the derivatives of Legendre's polynomials, which are proved together. -/
theorem legendreSlope_succ (l : ℕ) (c : ℝ) :
    legendreSlope (l + 1) c = (l + 1) * legendre l c + c * legendreSlope l c ∧
    c * legendreSlope (l + 1) c = (l + 1) * legendre (l + 1) c + legendreSlope l c := by
  induction l with
  --> ⊢ legendreSlope (0 + 1) c = (↑0 + 1) * legendre 0 c + c * legendreSlope 0 c ∧ c * legendreSlope (0 + 1) c = (↑0 + 1) * legendre (0 + 1) c + legendreSlope 0 c
  | zero => simp [legendreSlope, legendre, gegenbauer]
  | succ l ih =>
    --> ih : legendreSlope (l + 1) c = (↑l + 1) * legendre l c + c * legendreSlope l c ∧ c * legendreSlope (l + 1) c = (↑l + 1) * legendre (l + 1) c + legendreSlope l c
    --> ⊢ legendreSlope (l + 1 + 1) c = (↑(l + 1) + 1) * legendre (l + 1) c + c * legendreSlope (l + 1) c ∧ c * legendreSlope (l + 1 + 1) c = (↑(l + 1) + 1) * legendre (l + 1 + 1) c + legendreSlope (l + 1) c
    have step : (l + 1) * legendreSlope (l + 2) c =
        (2 * l + 3) * c * legendreSlope (l + 1) c - (l + 2) * legendreSlope l c := by
      cases l <;> push_cast [legendreSlope, gegenbauer, Nat.add_sub_cancel] <;> field
    have h := mul_legendre (l + 1) c
    --> h : (2 * ↑(l + 1) + 1) * (c * legendre (l + 1) c) = (↑(l + 1) + 1) * legendre (l + 1 + 1) c + ↑(l + 1) * legendre (l + 1 - 1) c
    push_cast at h ⊢
    --> h : (2 * (↑l + 1) + 1) * (c * legendre (l + 1) c) = (↑l + 1 + 1) * legendre (l + 1 + 1) c + (↑l + 1) * legendre l c
    --> ⊢ legendreSlope (l + 1 + 1) c = (↑l + 1 + 1) * legendre (l + 1) c + c * legendreSlope (l + 1) c ∧ c * legendreSlope (l + 1 + 1) c = (↑l + 1 + 1) * legendre (l + 1 + 1) c + legendreSlope (l + 1) c
    refine (and_iff_left_of_imp fun e => ?_).2 (mul_left_cancel₀ l.cast_add_one_ne_zero ?_)
    --> e : legendreSlope (l + 1 + 1) c = (↑l + 1 + 1) * legendre (l + 1) c + c * legendreSlope (l + 1) c
    --> ⊢ c * legendreSlope (l + 1 + 1) c = (↑l + 1 + 1) * legendre (l + 1 + 1) c + legendreSlope (l + 1) c
    · linear_combination c * e + c * ih.2 - ih.1 + h
    --> ⊢ (↑l + 1) * legendreSlope (l + 1 + 1) c = (↑l + 1) * ((↑l + 1 + 1) * legendre (l + 1) c + c * legendreSlope (l + 1) c)
    · linear_combination step + (l + 2) * ih.2

/-- `Pₗ` is a difference of two derivatives, and `(1 - c²) Pₗ'` a difference of two polynomials. -/
theorem legendreSlope_sub (l : ℕ) (c : ℝ) :
    legendreSlope (l + 1) c - legendreSlope (l - 1) c = (2 * l + 1) * legendre l c ∧
    l * (l + 1) * (legendre (l - 1) c - legendre (l + 1) c) =
      (2 * l + 1) * ((1 - c ^ 2) * legendreSlope l c) := by
  obtain _ | l := l
  --> ⊢ legendreSlope (0 + 1) c - legendreSlope (0 - 1) c = (2 * ↑0 + 1) * legendre 0 c ∧ ↑0 * (↑0 + 1) * (legendre (0 - 1) c - legendre (0 + 1) c) = (2 * ↑0 + 1) * ((1 - c ^ 2) * legendreSlope 0 c)
  · simp [legendreSlope, legendre, gegenbauer]
  --> ⊢ legendreSlope (l + 1 + 1) c - legendreSlope (l + 1 - 1) c = (2 * ↑(l + 1) + 1) * legendre (l + 1) c ∧ ↑(l + 1) * (↑(l + 1) + 1) * (legendre (l + 1 - 1) c - legendre (l + 1 + 1) c) = (2 * ↑(l + 1) + 1) * ((1 - c ^ 2) * legendreSlope (l + 1) c)
  obtain ⟨⟨a, b⟩, a', b'⟩ := And.intro (legendreSlope_succ l c) (legendreSlope_succ (l + 1) c)
  --> a : legendreSlope (l + 1) c = (↑l + 1) * legendre l c + c * legendreSlope l c
  --> b : c * legendreSlope (l + 1) c = (↑l + 1) * legendre (l + 1) c + legendreSlope l c
  --> a' : legendreSlope (l + 1 + 1) c = (↑(l + 1) + 1) * legendre (l + 1) c + c * legendreSlope (l + 1) c
  --> b' : c * legendreSlope (l + 1 + 1) c = (↑(l + 1) + 1) * legendre (l + 1 + 1) c + legendreSlope (l + 1) c
  push_cast at *
  --> a' : legendreSlope (l + 1 + 1) c = (↑l + 1 + 1) * legendre (l + 1) c + c * legendreSlope (l + 1) c
  --> b' : c * legendreSlope (l + 1 + 1) c = (↑l + 1 + 1) * legendre (l + 1 + 1) c + legendreSlope (l + 1) c
  --> ⊢ legendreSlope (l + 1 + 1) c - legendreSlope l c = (2 * (↑l + 1) + 1) * legendre (l + 1) c ∧ (↑l + 1) * (↑l + 1 + 1) * (legendre l c - legendre (l + 1 + 1) c) = (2 * (↑l + 1) + 1) * …
  exact ⟨by linear_combination a' + b,
    by linear_combination (l + 2) * (c * b - a) + (l + 1) * (b' - c * a')⟩

end Jellium.Math

end Jellium.Math.Special.LegendreSlope

section Jellium.Math.Special.Laguerre

/-!
# Laguerre functions

The radial eigenfunctions of the oscillator are the Taylor coefficients of a Gaussian with a complex
width. So Cauchy's formula gives their size at complex points, and their Fourier transforms.

Their variable `t` is the squared radius, in units of the width. They are the basis for the phases
of our trial states (`Series`).

## Main statements

* `IsSquareOf.norm_laguerreFun_le`: a Gaussian envelope at complex vectors.
* `hat_laguerreFun`: they are eigenfunctions of the Fourier transform.
-/

open MeasureTheory Real Metric
open Complex (I)
open scoped Shortcuts ComplexConjugate RealInnerProductSpace

namespace Jellium.Math

/-- `L_n^(1/2)(t) exp (-t / 2)`. -/
noncomputable def laguerreFun : ℕ → ℂ → ℂ
  | 0, t => .exp (-t / 2)
  | 1, t => (3 / 2 - t) * .exp (-t / 2)
  | n + 2, t =>
    ((2 * n + 7 / 2 - t) * laguerreFun (n + 1) t - (n + 3 / 2) * laguerreFun n t) / (n + 2)

@[fun_prop]
theorem differentiable_laguerreFun (n : ℕ) : Differentiable ℂ (laguerreFun n) := by
  change Differentiable ℂ fun t => laguerreFun n t
  induction n using Nat.twoStepInduction <;> simp only [laguerreFun] <;> fun_prop

theorem conj_laguerreFun (n : ℕ) (t : ℂ) : conj (laguerreFun n t) = laguerreFun n (conj t) := by
  induction n using Nat.twoStepInduction <;> simp [laguerreFun, ← Complex.exp_conj, map_ofNat, *]

/-- The generating function
`∑ ρⁿ laguerreFun n t = (1 - ρ) ^ (-3 / 2) exp (-t (1 + ρ) / (2 (1 - ρ)))`. -/
noncomputable def laguerreGen (t ρ : ℂ) : ℂ :=
  .exp (-(3 / 2) * .log (1 - ρ) - (1 + ρ) / (1 - ρ) * t / 2)

variable {R b x y : ℝ} {ρ t : ℂ}

theorem re_one_sub_pos (h : ‖ρ‖ < 1) : 0 < (1 - ρ).re := sub_pos.2 (ρ.re_le_norm.trans_lt h)

/-- Cauchy's formula. An integration by parts shows that the integrals obey the same recurrence. -/
theorem laguerreFun_eq_integral (h₀ : R ≠ 0) (h₁ : |R| < 1) (t : ℂ) (n : ℕ) :
    2 * π * laguerreFun n t =
      ∫ θ in 0..2 * π, (circleMap 0 R θ ^ n)⁻¹ * laguerreGen t (circleMap 0 R θ) := by
  have hG {ρ : ℂ} (h : ‖ρ‖ < 1) :
      HasDerivAt (laguerreGen t) (laguerreGen t ρ * ((3 / 2 * (1 - ρ) - t) / (1 - ρ) ^ 2)) ρ := by
    have h' := Complex.ne_zero_of_re_pos (re_one_sub_pos h)
    --> h' : 1 - ρ ≠ 0
    have d := (hasDerivAt_id' ρ).const_sub 1
    --> d : HasDerivAt (fun x => 1 - x) (-1) ρ
    refine HasDerivAt.cexp ((((d.clog (.inl (re_one_sub_pos h))).const_mul _).fun_sub
      (((((hasDerivAt_id' ρ).const_add 1).fun_div d h').mul_const t).div_const 2)).congr_deriv ?_)
    --> ⊢ -(3 / 2) * (-1 / (1 - ρ)) - (1 * (1 - ρ) - (1 + ρ) * -1) / (1 - ρ) ^ 2 * t / 2 = (3 / 2 * (1 - ρ) - t) / (1 - ρ) ^ 2
    field_simp; /-> ⊢ 3 * (1 - ρ) - (1 - ρ - -(1 + ρ)) * t = 3 * (1 - ρ) - 2 * t -/ ring
  have hρ (θ) : ‖circleMap 0 R θ‖ < 1 := by rwa [norm_circleMap_zero]
  have hρ₀ (θ) : circleMap 0 R θ ≠ 0 := circleMap_ne_center h₀
  let f (m : ℤ) (θ : ℝ) := circleMap 0 R θ ^ m * laguerreGen t (circleMap 0 R θ)
  have hf (m) : Continuous (f m) := ((continuous_circleMap 0 R).zpow₀ m fun θ => .inl (hρ₀ θ)).mul
    (continuous_iff_continuousAt.2 fun θ => (hG (hρ θ)).continuousAt.comp (by fun_prop))
  -- Let `K` be the moments on the circle. For `m ≥ 0` they are the values at the centre.
  let K (m : ℤ) := ∫ θ in 0..2 * π, f m θ
  have mean (m : ℕ) : K m = 2 * π * (0 ^ m * .exp (-t / 2)) := by
    have := DiffContOnCl.circleAverage (c := 0) (R := R) (f := fun ρ => ρ ^ m * laguerreGen t ρ) <|
      DifferentiableOn.diffContOnCl_ball
        (fun ρ h => ((differentiableAt_pow m).mul
          (hG (mem_ball_zero_iff.1 h)).differentiableAt).differentiableWithinAt)
        (closedBall_subset_ball h₁)
    --> this : circleAverage (fun ρ => ρ ^ m * laguerreGen t ρ) 0 R = 0 ^ m * laguerreGen t 0
    rw [circleAverage, inv_smul_eq_iff₀ two_pi_pos.ne'] at this
    --> this : ∫ (θ : ℝ) in 0..2 * π, circleMap 0 R θ ^ m * laguerreGen t (circleMap 0 R θ) = (2 * π) • (0 ^ m * laguerreGen t 0)
    exact this.trans (by simp [laguerreGen, neg_div])
  -- A derivative has the integral zero around the circle. This gives Laguerre's recurrence.
  have step (m : ℤ) :
      m * K m + (-2 * m - 1 / 2 - t) * K (m + 1) + (m + 1 / 2) * K (m + 1 + 1) = 0 := by
    simp only [K, ← intervalIntegral.integral_const_mul]
    --> ⊢ ((∫ (x : ℝ) in 0..2 * π, ↑m * f m x) + ∫ (x : ℝ) in 0..2 * π, (-2 * ↑m - 1 / 2 - t) * f (m + 1) x) + ∫ (x : ℝ) in 0..2 * π, (↑m + 1 / 2) * f (m + 1 + 1) x = 0
    rw [← intervalIntegral.integral_add, ← intervalIntegral.integral_add,
      intervalIntegral.integral_eq_sub_of_hasDerivAt fun θ _ =>
        (((((hasDerivAt_zpow m _ (.inl (hρ₀ θ))).fun_mul (hG (hρ θ))).fun_mul
          (((hasDerivAt_id' _).const_sub 1).fun_pow 2)).div_const I).comp θ
          (hasDerivAt_circleMap 0 R θ)).congr_deriv ?_]
    --> ⊢ ((fun x => x ^ m * laguerreGen t x * (1 - x) ^ 2 / I) ∘ circleMap 0 R) (2 * π) - ((fun x => x ^ m * laguerreGen t x * (1 - x) ^ 2 / I) ∘ circleMap 0 R) 0 = 0
    · simp only [Function.comp, (periodic_circleMap 0 R).eq, sub_self]
    --> ⊢ IntervalIntegrable (fun x => ↑m * f m x + (-2 * ↑m - 1 / 2 - t) * f (m + 1) x + (↑m + 1 / 2) * f (m + 1 + 1) x) volume 0 (2 * π)
    any_goals exact Continuous.intervalIntegrable (by fun_prop) _ _
    --> θ : ℝ;  x✝ : θ ∈ Set.uIcc 0 (2 * π)  ⊢ (long)
    have := Complex.ne_zero_of_re_pos (re_one_sub_pos (hρ θ))
    --> this : 1 - circleMap 0 R θ ≠ 0  ⊢ (long)
    have h := hρ₀ θ
    --> h : circleMap 0 R θ ≠ 0  ⊢ (long)
    simp only [f, zpow_add_one₀ h, zpow_sub_one₀ h, Nat.add_one_sub_one, Nat.cast_ofNat]
    field_simp; /-> ⊢ laguerreGen t (circleMap 0 R θ) * (↑m * 2 * (1 - circleMap 0 R θ) ^ 2 + circleMap 0 R θ * (3 * (1 - circleMap 0 R θ) - 2 * t) + -(circleMap 0 R θ * 2 ^ 2 * (1 - circleMap 0 R θ))) = laguerreGen t (circleMap 0 R θ) * (↑m * 2 + circleMap 0 R θ * (-(↑m * 2 ^ 2) - 1 - 2 * t) + circleMap 0 R θ ^ 2 * (↑m * 2 + 1)) -/ ring
  suffices 2 * π * laguerreFun n t = K (-n) by simpa only [K, f, zpow_neg, zpow_natCast]
  clear_value K
  induction n using Nat.twoStepInduction with
  --> ⊢ 2 * ↑π * laguerreFun 0 t = K (-↑0)
  | zero => simpa [laguerreFun] using (mean 0).symm
  | one =>
    --> ⊢ 2 * ↑π * laguerreFun 1 t = K (-↑1)
    linear_combination (norm := (push_cast [laguerreFun]; ring_nf)) step (-1) -
      (3 / 2 - t) * mean 0 + mean 1 / 2
  | more n h h' =>
    --> h : 2 * ↑π * laguerreFun n t = K (-↑n);  h' : 2 * ↑π * laguerreFun (n + 1) t = K (-↑(n + 1))
    --> ⊢ 2 * ↑π * laguerreFun (n + 2) t = K (-↑(n + 2))
    rw [laguerreFun, ← mul_div_assoc, div_eq_iff (by norm_cast)]
    --> ⊢ 2 * ↑π * ((2 * ↑n + 7 / 2 - t) * laguerreFun (n + 1) t - (↑n + 3 / 2) * laguerreFun n t) = K (-↑(n + 2)) * (↑n + 2)
    linear_combination (norm := (push_cast; ring_nf)) step (-(n + 2)) + (2 * n + 7 / 2 - t) * h' -
      (n + 3 / 2) * h

/-! ### Bounds at complex points -/

/-- `t` is the square of a complex vector whose real and imaginary parts have the lengths `x`,
`y`. -/
def IsSquareOf (t : ℂ) (x y : ℝ) : Prop := t.re = x ^ 2 - y ^ 2 ∧ ‖t‖ ≤ x ^ 2 + y ^ 2

theorem isSquareOf_sq (z : ℂ) : IsSquareOf (z ^ 2) z.re z.im :=
  ⟨by simp only [sq, Complex.mul_re],
    by rw [norm_pow, Complex.sq_norm, Complex.normSq_apply, sq, sq]⟩

/-- Scaling the vector by `1 / b`. -/
theorem IsSquareOf.div (h : IsSquareOf t x y) (b : ℝ) : IsSquareOf (t / b ^ 2) (x / b) (y / b) := by
  rw [IsSquareOf, ← Complex.ofReal_pow, Complex.div_ofReal_re, norm_div,
    Complex.norm_of_nonneg (sq_nonneg b), div_pow, div_pow, ← sub_div, ← add_div, h.1]
  --> ⊢ (x ^ 2 - y ^ 2) / b ^ 2 = (x ^ 2 - y ^ 2) / b ^ 2 ∧ ‖t‖ / b ^ 2 ≤ (x ^ 2 + y ^ 2) / b ^ 2
  exact ⟨rfl, div_le_div_of_nonneg_right h.2 (sq_nonneg b)⟩

/-- On a circle of `ρ`, the generating Gaussian decays in the real part `x` of its argument, and
grows in the imaginary part `y`, at these rates at worst. -/
theorem IsSquareOf.le_re_mul (h : IsSquareOf t x y) (hρ : ‖ρ‖ = R) (hR : R < 1) :
    (1 - R) / (1 + R) * x ^ 2 - y ^ 2 / ((1 - R) / (1 + R)) ≤ ((1 + ρ) / (1 - ρ) * t).re := by
  have h₀ := Complex.ne_zero_of_re_pos (re_one_sub_pos (hρ ▸ hR))
  --> h₀ : 1 - ρ ≠ 0
  have h₁ := sub_pos.2 hR
  --> h₁ : 0 < 1 - R
  have h₂ : 0 ≤ R := hρ ▸ norm_nonneg ρ
  have e : ((1 - R) * (1 + R) : ℝ) * ((1 + ρ) / (1 - ρ) * t) - (1 + R ^ 2 : ℝ) * t =
      2 * ρ * (conj (1 - ρ) / (1 - ρ)) * t := by
    push_cast [map_sub, map_one, ← hρ]; field_simp; /-> ⊢ t * ((1 - ↑‖ρ‖) * (1 + ↑‖ρ‖) * (1 + ρ) - (1 - ρ) * (1 + ↑‖ρ‖ ^ 2)) = ρ * t * 2 * (1 - (starRingEnd ℂ) ρ) -/ linear_combination 2 * t * Complex.mul_conj' ρ
  have key := (abs_le.1 ((Complex.abs_re_le_norm _).trans (congrArg norm e).le)).1
  --> key : -‖2 * ρ * ((starRingEnd ℂ) (1 - ρ) / (1 - ρ)) * t‖ ≤ (↑((1 - R) * (1 + R)) * ((1 + ρ) / (1 - ρ) * t) - ↑(1 + R ^ 2) * t).re
  simp only [norm_mul, norm_div, Complex.norm_conj, div_self (norm_ne_zero_iff.2 h₀),
    Complex.sub_re, Complex.re_ofReal_mul, h.1, hρ, Complex.norm_two] at key
  --> key : -(2 * R * 1 * ‖t‖) ≤ (1 - R) * (1 + R) * ((1 + ρ) / (1 - ρ) * t).re - (1 + R ^ 2) * (x ^ 2 - y ^ 2)
  generalize ((1 + ρ) / (1 - ρ) * t).re = u at key
  --> u : ℝ;  key : -(2 * R * 1 * ‖t‖) ≤ (1 - R) * (1 + R) * u - (1 + R ^ 2) * (x ^ 2 - y ^ 2)
  --> ⊢ (1 - R) / (1 + R) * x ^ 2 - y ^ 2 / ((1 - R) / (1 + R)) ≤ u
  field_simp
  --> ⊢ (1 - R) ^ 2 * x ^ 2 - (1 + R) ^ 2 * y ^ 2 ≤ (1 - R) * (1 + R) * u
  linear_combination key + 2 * R * h.2

/-- A bound on the integrand of Cauchy's formula for the coefficient `n`, on the circle of radius
`R`. -/
theorem IsSquareOf.norm_laguerreGen_le (h : IsSquareOf t x y) (hρ : ‖ρ‖ = R) (hR : R < 1) (n : ℕ) :
    ‖(ρ ^ n)⁻¹ * laguerreGen t ρ‖ ≤
      (R ^ n)⁻¹ * (exp (-1.5 * log (1 - R)) *
        exp ((y ^ 2 / ((1 - R) / (1 + R)) - (1 - R) / (1 + R) * x ^ 2) / 2)) := by
  refine norm_mul_le_of_le (by simp [hρ]) ?_
  --> ⊢ ‖laguerreGen t ρ‖ ≤ rexp (-1.5 * log (1 - R)) * …
  rw [laguerreGen, Complex.norm_exp, ← exp_add, exp_le_exp, Complex.sub_re, Complex.div_ofNat_re,
    show -(3 / 2 : ℂ) = (-(3 / 2) : ℝ) by norm_num, Complex.re_ofReal_mul, Complex.log_re]
  --> ⊢ -(3 / 2) * log ‖1 - ρ‖ - ((1 + ρ) / (1 - ρ) * t).re / 2 ≤ -1.5 * log (1 - R) + … / 2
  linarith [h.le_re_mul hρ hR,
    log_le_log (y := ‖1 - ρ‖) (sub_pos.2 hR)
      (by simpa only [norm_one, hρ] using norm_sub_norm_le 1 ρ)]

/-- Cauchy's estimate, on the circle `|ρ| = R`. A small `R` gives the best Gaussian, but a large
factor `1 / Rⁿ`. -/
theorem IsSquareOf.norm_laguerreFun_le (h : IsSquareOf t x y) (h₀ : 0 < R) (h₁ : R < 1) (n : ℕ) :
    ‖laguerreFun n t‖ ≤
      (R ^ n)⁻¹ * (exp (-1.5 * log (1 - R)) *
        exp ((y ^ 2 / ((1 - R) / (1 + R)) - (1 - R) / (1 + R) * x ^ 2) / 2)) := by
  have := intervalIntegral.norm_integral_le_of_norm_le_const (a := 0) (b := 2 * π) fun θ _ =>
    h.norm_laguerreGen_le ((norm_circleMap_zero R θ).trans (abs_of_pos h₀)) h₁ n
  --> this : ‖∫ (x : ℝ) in 0..2 * π, (circleMap 0 R x ^ n)⁻¹ * laguerreGen t (circleMap 0 R x)‖ ≤ (R ^ n)⁻¹ * (rexp (-1.5 * log (1 - R)) * rexp ((y ^ 2 / ((1 - R) / (1 + R)) - (1 - R) / (1 + R) * x ^ 2) / 2)) * |2 * π - 0|
  rw [← laguerreFun_eq_integral h₀.ne' (by rwa [abs_of_pos h₀]), mul_comm, norm_mul,
    show ‖(2 * π : ℂ)‖ = |2 * π - 0| by simp] at this
  --> this : ‖laguerreFun n t‖ * |2 * π - 0| ≤ …
  exact le_of_mul_le_mul_right this (by simp [pi_pos])

/-! ### Fourier transforms -/

/-- The generating function is a Gaussian, whose transform has the opposite `ρ`. -/
theorem hat_laguerreGen (hρ : ‖ρ‖ < 1) (hb : 0 < b) (k : Space) :
    hat (fun x => laguerreGen (‖x‖ ^ 2 / b ^ 2) ρ) k =
      (√(2 * π * b ^ 2) ^ 3 : ℝ) * laguerreGen (‖k‖ ^ 2 * b ^ 2) (-ρ) := by
  have p₁ := re_one_sub_pos hρ
  --> p₁ : 0 < (1 - ρ).re
  have p₂ : 0 < (1 + ρ).re := by simpa using re_one_sub_pos ((norm_neg ρ).trans_lt hρ)
  have n₁ := Complex.ne_zero_of_re_pos p₁
  --> n₁ : 1 - ρ ≠ 0
  have n₂ := Complex.ne_zero_of_re_pos p₂
  --> n₂ : 1 + ρ ≠ 0
  have n₃ := Complex.ofReal_ne_zero.2 hb.ne'
  --> n₃ : ↑b ≠ 0
  have hc : 0 < 2 * π * b ^ 2 := by positivity
  -- Use the transform of a Gaussian with a complex width.
  have key := GaussianFourier.integral_cexp_neg_mul_sq_norm_add
    (b := (1 + ρ) / (1 - ρ) / (2 * b ^ 2 : ℝ)) (by
      --> ⊢ 0 < ((1 + ρ) / (1 - ρ) / ↑(2 * b ^ 2)).re
      rw [Complex.div_ofReal_re]
      --> ⊢ 0 < ((1 + ρ) / (1 - ρ)).re / (2 * b ^ 2)
      exact div_pos ((div_pos (sub_pos.2 hρ) (by positivity : 0 < 1 + ‖ρ‖)).trans_le
        (by simpa using (isSquareOf_sq 1).le_re_mul rfl hρ)) (by positivity)) (-I) k
  --> key : ∫ (v : Space), Complex.exp (-((1 + ρ) / (1 - ρ) / ↑(2 * b ^ 2)) * ↑‖v‖ ^ 2 + -I * ↑⟪k, v⟫) = (↑π / ((1 + ρ) / (1 - ρ) / ↑(2 * b ^ 2))) ^ (↑(Module.finrank ℝ Space) / 2) * Complex.exp ((-I) ^ 2 * ↑‖k‖ ^ 2 / (4 * ((1 + ρ) / (1 - ρ) / ↑(2 * b ^ 2))))
  have hl : π / ((1 + ρ) / (1 - ρ) / (2 * b ^ 2 : ℝ)) =
      Complex.exp (log (2 * π * b ^ 2) + .log (1 - ρ) - .log (1 + ρ)) := by
    rw [Complex.exp_sub, Complex.exp_add, ← Complex.ofReal_exp, exp_log hc, Complex.exp_log n₁,
      Complex.exp_log n₂]
    --> ⊢ ↑π / ((1 + ρ) / (1 - ρ) / ↑(2 * b ^ 2)) = ↑(2 * π * b ^ 2) * (1 - ρ) / (1 + ρ)
    push_cast; /-> ⊢ ↑π / ((1 + ρ) / (1 - ρ) / (2 * ↑b ^ 2)) = 2 * ↑π * ↑b ^ 2 * (1 - ρ) / (1 + ρ) -/ field_simp
  -- Both `1 ± ρ` have positive real parts, so the power 3/2 stays on its principal branch.
  have a₁ := abs_lt.1 (Complex.abs_arg_lt_pi_div_two_iff.2 (.inl p₁))
  --> a₁ : -(π / 2) < (1 - ρ).arg ∧ (1 - ρ).arg < π / 2
  have a₂ := abs_lt.1 (Complex.abs_arg_lt_pi_div_two_iff.2 (.inl p₂))
  --> a₂ : -(π / 2) < (1 + ρ).arg ∧ (1 + ρ).arg < π / 2
  rw [hl, Complex.cpow_def_of_ne_zero (Complex.exp_ne_zero _), Complex.log_exp] at key
  --> key : … = Complex.exp ((↑(log (2 * π * b ^ 2)) + Complex.log (1 - ρ) - Complex.log (1 + ρ)) * (↑(Module.finrank ℝ Space) / 2)) * …
  · refine .trans ?_ ((congrArg (Complex.exp (-(3 / 2) * .log (1 - ρ)) * ·) key).trans ?_)
    --> ⊢ … = Complex.exp (-(3 / 2) * Complex.log (1 - ρ)) * ∫ (v : Space), Complex.exp (-((1 + ρ) / (1 - ρ) / ↑(2 * b ^ 2)) * ↑‖v‖ ^ 2 + -I * ↑⟪k, v⟫)
    · simp only [hat, fourierWave, laguerreGen, ← integral_const_mul, ← Complex.exp_add]
      --> ⊢ ∫ (x : Space), Complex.exp (↑(-⟪k, x⟫) * I + (-(3 / 2) * Complex.log (1 - ρ) - (1 + ρ) / (1 - ρ) * (↑‖x‖ ^ 2 / ↑b ^ 2) / 2)) = ∫ (a : Space), Complex.exp (-(3 / 2) * Complex.log (1 - ρ) + (-((1 + ρ) / (1 - ρ) / ↑(2 * b ^ 2)) * ↑‖a‖ ^ 2 + -I * ↑⟪k, a⟫))
      exact integral_congr_ae (.of_forall fun x => congrArg Complex.exp (by push_cast; /-> x : Space  ⊢ -↑⟪k, x⟫ * I + … = -(3 / 2) * Complex.log (1 - ρ) + (-((1 + ρ) / (1 - ρ) / (2 * ↑b ^ 2)) * ↑‖x‖ ^ 2 + -I * ↑⟪k, x⟫) -/ ring))
    --> ⊢ Complex.exp (-(3 / 2) * Complex.log (1 - ρ)) * (Complex.exp ((↑(log (2 * π * b ^ 2)) + Complex.log (1 - ρ) - Complex.log (1 + ρ)) * (↑(Module.finrank ℝ Space) / 2)) * Complex.exp ((-I) ^ 2 * ↑‖k‖ ^ 2 / (4 * ((1 + ρ) / (1 - ρ) / ↑(2 * b ^ 2))))) = …
    · rw [← exp_log (sqrt_pos.2 hc), log_sqrt hc.le, ← exp_nat_mul]
      --> ⊢ … = ↑(rexp (↑3 * (log (2 * π * b ^ 2) / 2))) * …
      simp only [laguerreGen, Complex.ofReal_exp, ← Complex.exp_add, sub_neg_eq_add, neg_sq,
        Complex.I_sq, finrank_euclideanSpace_fin]
      --> ⊢ Complex.exp (-(3 / 2) * Complex.log (1 - ρ) + (… * (↑3 / 2) + -1 * ↑‖k‖ ^ 2 / …)) = Complex.exp (↑(↑3 * (log (2 * π * b ^ 2) / 2)) + (-(3 / 2) * Complex.log (1 + ρ) - (1 + -ρ) / (1 + ρ) * (↑‖k‖ ^ 2 * ↑b ^ 2) / 2))
      generalize log (2 * π * b ^ 2) = c
      --> c : ℝ
      --> ⊢ Complex.exp (-(3 / 2) * Complex.log (1 - ρ) + ((↑c + Complex.log (1 - ρ) - Complex.log (1 + ρ)) * (↑3 / 2) + …)) = Complex.exp (↑(↑3 * (c / 2)) + …)
      exact congrArg Complex.exp (by push_cast; field_simp; /-> ⊢ -(3 * Complex.log (1 - ρ) * (1 + ρ) * 4) + (3 * (1 + ρ) * … * 4 + -(2 ^ 2 * (1 - ρ) * ↑‖k‖ ^ 2 * ↑b ^ 2)) = 4 * (3 * ↑c * (1 + ρ) + (-(3 * (1 + ρ) * Complex.log (1 + ρ)) - ↑‖k‖ ^ 2 * ↑b ^ 2 * (1 + -ρ))) -/ ring)
  --> key : … = Complex.exp (Complex.log (Complex.exp (↑(log (2 * π * b ^ 2)) + Complex.log (1 - ρ) - Complex.log (1 + ρ))) * (↑(Module.finrank ℝ Space) / 2)) * …
  --> ⊢ -π < (↑(log (2 * π * b ^ 2)) + Complex.log (1 - ρ) - Complex.log (1 + ρ)).im
  all_goals simp only [Complex.sub_im, Complex.add_im, Complex.ofReal_im, Complex.log_im]; linarith

/-- The Laguerre functions are eigenfunctions of the Fourier transform. -/
theorem hat_laguerreFun (hb : 0 < b) (n : ℕ) (k : Space) :
    hat (fun x => laguerreFun n (‖x‖ ^ 2 / b ^ 2)) k =
      (√(2 * π * b ^ 2) ^ 3 : ℝ) * (-1) ^ n * laguerreFun n (‖k‖ ^ 2 * b ^ 2) := by
  have hρ (θ) : ‖circleMap 0 (1 / 2) θ‖ = 1 / 2 := by simp
  refine mul_left_cancel₀ (a := (2 * π : ℂ)) (by simp) ?_
  --> ⊢ 2 * ↑π * … = 2 * ↑π * (↑(√(2 * π * b ^ 2) ^ 3) * (-1) ^ n * laguerreFun n (↑‖k‖ ^ 2 * ↑b ^ 2))
  rw [← hat_const_mul, mul_left_comm,
    laguerreFun_eq_integral (R := -(1 / 2)) (by simp) (by norm_num)]
  --> ⊢ hat (fun x => 2 * ↑π * laguerreFun n (↑‖x‖ ^ 2 / ↑b ^ 2)) k = ↑(√(2 * π * b ^ 2) ^ 3) * (-1) ^ n * ∫ (θ : ℝ) in 0..2 * π, (circleMap 0 (-(1 / 2)) θ ^ n)⁻¹ * laguerreGen (↑‖k‖ ^ 2 * ↑b ^ 2) (circleMap 0 (-(1 / 2)) θ)
  simp only [laguerreFun_eq_integral (R := 1 / 2) (by simp) (by norm_num), hat,
    intervalIntegral.integral_of_le two_pi_pos.le, ← integral_const_mul]
  -- Transform the generating function under Cauchy's integral.
  --> ⊢ ∫ (x : Space), ∫ (a : ℝ) in Set.Ioc 0 (2 * π), fourierWave k x * ((circleMap 0 (1 / 2) a ^ n)⁻¹ * laguerreGen (↑‖x‖ ^ 2 / ↑b ^ 2) (circleMap 0 (1 / 2) a)) ∂volume = ∫ (a : ℝ) in Set.Ioc 0 (2 * π), ↑(√(2 * π * b ^ 2) ^ 3) * (-1) ^ n * ((circleMap 0 (-(1 / 2)) a ^ n)⁻¹ * laguerreGen (↑‖k‖ ^ 2 * ↑b ^ 2) (circleMap 0 (-(1 / 2)) a)) ∂volume
  rw [integral_integral_swap]
  --> ⊢ ∫ (y : ℝ) in Set.Ioc 0 (2 * π), ∫ (x : Space), fourierWave k x * ((circleMap 0 (1 / 2) y ^ n)⁻¹ * laguerreGen (↑‖x‖ ^ 2 / ↑b ^ 2) (circleMap 0 (1 / 2) y)) ∂volume = …
  · refine integral_congr_ae (.of_forall fun θ => (hat_const_mul _ _ k).trans ?_)
    --> θ : ℝ
    --> ⊢ (circleMap 0 (1 / 2) θ ^ n)⁻¹ * hat (fun x => laguerreGen (↑‖x‖ ^ 2 / ↑b ^ 2) (circleMap 0 (1 / 2) θ)) k = (fun a => …) θ
    simp only [hat_laguerreGen ((hρ θ).trans_lt one_half_lt_one) hb,
      show circleMap 0 (-(1 / 2)) θ = -circleMap 0 (1 / 2) θ by simp [circleMap],
      neg_pow (circleMap _ _ _)]
    --> ⊢ (circleMap 0 (1 / 2) θ ^ n)⁻¹ * (↑(√(2 * π * b ^ 2) ^ 3) * laguerreGen (↑‖k‖ ^ 2 * ↑b ^ 2) (-circleMap 0 (1 / 2) θ)) = ↑(√(2 * π * b ^ 2) ^ 3) * (-1) ^ n * (((-1) ^ n * circleMap 0 (1 / 2) θ ^ n)⁻¹ * laguerreGen (↑‖k‖ ^ 2 * ↑b ^ 2) (-circleMap 0 (1 / 2) θ))
    field_simp
  -- A Gaussian bound on the whole circle justifies that exchange.
  --> ⊢ Integrable (Function.uncurry fun x a => …) (volume.prod (volume.restrict (Set.Ioc 0 (2 * π))))
  refine integrable_fourierWave_mul
    (.mono' ((((integrable_gaussian (a := 1 / 6 / b ^ 2) (by positivity)).const_mul
        (exp (-1.5 * log (1 - 1 / 2)))).const_mul ((1 / 2) ^ n)⁻¹).comp_fst _)
      (Measurable.aestronglyMeasurable (by unfold laguerreGen; fun_prop)) (.of_forall fun p =>
        (((isSquareOf_sq ‖p.1‖).div b).norm_laguerreGen_le (hρ _) one_half_lt_one n).trans_eq ?_))
  --> p : Space × ℝ
  --> ⊢ ((1 / 2) ^ n)⁻¹ * (rexp (-1.5 * log (1 - 1 / 2)) * rexp ((((↑‖p.1‖).im / b) ^ 2 / ((1 - 1 / 2) / (1 + 1 / 2)) - (1 - 1 / 2) / (1 + 1 / 2) * ((↑‖p.1‖).re / b) ^ 2) / 2)) = ((1 / 2) ^ n)⁻¹ * (rexp (-1.5 * log (1 - 1 / 2)) * gaussian (1 / 6 / b ^ 2) p.1)
  simp only [gaussian, Complex.ofReal_re, Complex.ofReal_im]
  --> ⊢ ((1 / 2) ^ n)⁻¹ * (rexp (-1.5 * log (1 - 1 / 2)) * rexp (((0 / b) ^ 2 / ((1 - 1 / 2) / (1 + 1 / 2)) - (1 - 1 / 2) / (1 + 1 / 2) * (‖p.1‖ / b) ^ 2) / 2)) = ((1 / 2) ^ n)⁻¹ * (rexp (-1.5 * log (1 - 1 / 2)) * rexp (-(1 / 6 / b ^ 2) * ‖p.1‖ ^ 2))
  ring_nf

/-- The Laguerre functions are Schwartz functions. -/
theorem isSchwartz_laguerreFun (hb : 0 < b) (n : ℕ) :
    IsSchwartz fun x => laguerreFun n (‖x‖ ^ 2 / b ^ 2) := by
  have h₀ : IsSchwartz fun x => .exp (-(‖x‖ ^ 2 / b ^ 2) / 2) :=
    (isSchwartz_gaussian (a := 1 / 2 / b ^ 2) (by positivity)).congr
      fun x => by push_cast [gaussian]; /-> x : Space  ⊢ Complex.exp (-(1 / 2 / ↑b ^ 2) * ↑‖x‖ ^ 2) = Complex.exp (-(↑‖x‖ ^ 2 / ↑b ^ 2) / 2) -/ ring_nf
  have h (c : ℂ) : (fun x : Space => c - ‖x‖ ^ 2 / b ^ 2).HasTemperateGrowth := by
    simp only [div_eq_mul_inv, ← Complex.ofReal_pow]; /-> ⊢ Function.HasTemperateGrowth fun x => c - ↑(‖x‖ ^ 2) * (↑(b ^ 2))⁻¹ -/ fun_prop
  induction n using Nat.twoStepInduction with
  --> ⊢ IsSchwartz fun x => laguerreFun 0 (↑‖x‖ ^ 2 / ↑b ^ 2)
  | zero => exact h₀
  --> ⊢ IsSchwartz fun x => laguerreFun 1 (↑‖x‖ ^ 2 / ↑b ^ 2)
  | one => exact h₀.temperate_mul (h _)
  | more n h₁ h₂ =>
    --> h₁ : IsSchwartz fun x => laguerreFun n (↑‖x‖ ^ 2 / ↑b ^ 2)
    --> h₂ : IsSchwartz fun x => laguerreFun (n + 1) (↑‖x‖ ^ 2 / ↑b ^ 2)
    --> ⊢ IsSchwartz fun x => laguerreFun (n + 2) (↑‖x‖ ^ 2 / ↑b ^ 2)
    exact (((h₂.temperate_mul (h _)).sub (h₁.const_mul _)).const_mul _).congr
      fun _ => inv_mul_eq_div _ _

end Jellium.Math

end Jellium.Math.Special.Laguerre

section Jellium.Math.Special.Series

/-!
# Finite Laguerre series

These radial functions are entire in the squared length, and have Gaussian envelopes. Their
derivatives and Fourier transforms are series of the same kind.

The certificates give the phases of the trial state in this form. An envelope has a *slope*
`0 < l < 1`, which is the part of the Gaussian's decay that it keeps. The rest absorbs the
polynomial, so a larger slope needs a larger height at high degrees.

## Main statements

* `Series.norm_ofSq_le`: the envelope at a complex vector.
* `Series.hasDerivAt_ofSq`: the derivative.
-/

open Real Finset
open scoped Shortcuts ComplexConjugate

noncomputable section

namespace Jellium.Math

/-- The radial function `∑ n < size, coeff n * laguerreFun n (r² / width²)`. -/
structure Series where
  size : ℕ
  width : ℝ
  coeff : ℕ → ℝ

/-- The square of the complex vector `x + i y`. -/
theorem IsSquareOf.vector (x y : Space) :
    IsSquareOf (∑ i, (x i + y i * Complex.I) ^ 2) ‖x‖ ‖y‖ := by
  simp only [IsSquareOf, EuclideanSpace.real_norm_sq_eq, Complex.re_sum, ← sum_add_distrib,
    ← sum_sub_distrib, ← Complex.mk_eq_add_mul_I]
  --> ⊢ ∑ i, ({ re := x.ofLp i, im := y.ofLp i } ^ 2).re = ∑ x_1, (x.ofLp x_1 ^ 2 - y.ofLp x_1 ^ 2) ∧ ‖∑ x_1, { re := x.ofLp x_1, im := y.ofLp x_1 } ^ 2‖ ≤ ∑ x_1, (x.ofLp x_1 ^ 2 + y.ofLp x_1 ^ 2)
  exact ⟨sum_congr rfl fun _ _ => (isSquareOf_sq _).1,
    norm_sum_le_of_le _ fun _ _ => (isSquareOf_sq _).2⟩

namespace Series

/-- The derivative of a Laguerre function is a sum of those up to its degree. -/
theorem hasDerivAt_term (t : ℂ) (n : ℕ) :
    HasDerivAt (laguerreFun n) (-(laguerreFun n t / 2 + ∑ k ∈ range n, laguerreFun k t)) t := by
  have h₀ (n : ℕ) : (n + 2 : ℂ) ≠ 0 := mod_cast (n + 1).succ_ne_zero
  have step (n : ℕ) := (eq_div_iff (h₀ n)).1 (laguerreFun.eq_3 t n)
  --> step : ∀ (n : ℕ), laguerreFun n.succ.succ t * (↑n + 2) = (2 * ↑n + 7 / 2 - t) * laguerreFun (n + 1) t - (↑n + 3 / 2) * laguerreFun n t
  have key (n : ℕ) : (n + 1) * laguerreFun (n + 1) t =
      (n + 3 / 2) * laguerreFun n t - t * ∑ k ∈ range (n + 1), laguerreFun k t := by
    induction n with
    --> ⊢ (↑0 + 1) * laguerreFun (0 + 1) t = (↑0 + 3 / 2) * laguerreFun 0 t - t * ∑ k ∈ range (0 + 1), laguerreFun k t
    | zero => simp [laguerreFun, sub_mul]
    --> ih : (↑n + 1) * laguerreFun (n + 1) t = (↑n + 3 / 2) * laguerreFun n t - t * ∑ k ∈ range (n + 1), laguerreFun k t
    --> ⊢ (↑(n + 1) + 1) * laguerreFun (n + 1 + 1) t = (↑(n + 1) + 3 / 2) * laguerreFun (n + 1) t - t * ∑ k ∈ range (n + 1 + 1), laguerreFun k t
    | succ n ih => rw [sum_range_succ]; push_cast; /-> ⊢ (↑n + 1 + 1) * laguerreFun (n + 1 + 1) t = (↑n + 1 + 3 / 2) * laguerreFun (n + 1) t - t * (∑ x ∈ range (n + 1), laguerreFun x t + laguerreFun (n + 1) t) -/ linear_combination ih + step n
  have hd := ((hasDerivAt_neg' t).div_const 2).cexp
  --> hd : HasDerivAt (fun x => Complex.exp (-x / 2)) (Complex.exp (-t / 2) * (-1 / 2)) t
  induction n using Nat.twoStepInduction with
  --> ⊢ HasDerivAt (laguerreFun 0) (-(laguerreFun 0 t / 2 + ∑ k ∈ range 0, laguerreFun k t)) t
  | zero => exact hd.congr_deriv (by rw [laguerreFun, sum_range_zero]; /-> ⊢ Complex.exp (-t / 2) * (-1 / 2) = -(Complex.exp (-t / 2) / 2 + 0) -/ ring)
  | one =>
    --> ⊢ HasDerivAt (laguerreFun 1) (-(laguerreFun 1 t / 2 + ∑ k ∈ range 1, laguerreFun k t)) t
    exact (((hasDerivAt_id' t).const_sub _).fun_mul hd).congr_deriv
      (by simp only [laguerreFun, sum_range_one]; /-> ⊢ -1 * Complex.exp (-t / 2) + (3 / 2 - t) * (Complex.exp (-t / 2) * (-1 / 2)) = -((3 / 2 - t) * Complex.exp (-t / 2) / 2 + Complex.exp (-t / 2)) -/ ring)
  | more n h h' =>
    --> h : HasDerivAt (laguerreFun n) (-(laguerreFun n t / 2 + ∑ k ∈ range n, laguerreFun k t)) t
    --> h' : HasDerivAt (laguerreFun (n + 1)) (-(laguerreFun (n + 1) t / 2 + ∑ k ∈ range (n + 1), laguerreFun k t)) t
    --> ⊢ HasDerivAt (laguerreFun (n + 2)) (-(laguerreFun (n + 2) t / 2 + ∑ k ∈ range (n + 2), laguerreFun k t)) t
    refine (((((hasDerivAt_id' t).const_sub _).fun_mul h').fun_sub (h.const_mul _)).div_const
      _).congr_deriv ((div_eq_iff (h₀ n)).2 ?_)
    --> ⊢ -1 * laguerreFun (n + 1) t + (2 * ↑n + 7 / 2 - t) * -(laguerreFun (n + 1) t / 2 + ∑ k ∈ range (n + 1), laguerreFun k t) - (↑n + 3 / 2) * -(laguerreFun n t / 2 + ∑ k ∈ range n, laguerreFun k t) = -… * (↑n + 2)
    simp only [sum_range_succ] at key ⊢
    --> key : ∀ (n : ℕ), (↑n + 1) * laguerreFun (n + 1) t = (↑n + 3 / 2) * laguerreFun n t - t * (∑ k ∈ range n, laguerreFun k t + laguerreFun n t)
    --> ⊢ -1 * laguerreFun (n + 1) t + (2 * ↑n + 7 / 2 - t) * -(laguerreFun (n + 1) t / 2 + (∑ k ∈ range n, laguerreFun k t + laguerreFun n t)) - … = -(laguerreFun (n + 2) t / 2 + (∑ k ∈ range n, laguerreFun k t + laguerreFun n t + laguerreFun (n + 1) t)) * (↑n + 2)
    linear_combination key n + step n / 2

variable (F : Series) {l : ℝ}

/-- The series as an entire function of the squared length. -/
def ofSq (t : ℂ) : ℂ := ∑ n ∈ range F.size, F.coeff n * laguerreFun n (t / F.width ^ 2)

/-- The series as a function on space. -/
def eval (r : Space) : ℝ := (F.ofSq (‖r‖ ^ 2)).re

/-- The derivative of a series by the squared length. -/
def derived : Series :=
  ⟨F.size, F.width, fun n =>
    -(F.coeff n / 2 + ∑ m ∈ range F.size, if n < m then F.coeff m else 0) / F.width ^ 2⟩

/-- The Fourier transform of a series. -/
def dual : Series :=
  ⟨F.size, F.width⁻¹, fun n => √(2 * π * F.width ^ 2) ^ 3 * (-1) ^ n * F.coeff n⟩

/-- The height of the Gaussian envelope with the slope `l`. -/
def height (l : ℝ) : ℝ :=
  (∑ n ∈ range F.size, |F.coeff n| / ((1 - l) / (1 + l)) ^ n) *
    exp (-1.5 * log (1 - (1 - l) / (1 + l)))

@[fun_prop]
theorem differentiable_ofSq : Differentiable ℂ F.ofSq := by unfold ofSq; /-> ⊢ Differentiable ℂ fun t => ∑ n ∈ range F.size, ↑(F.coeff n) * laguerreFun n (t / ↑F.width ^ 2) -/ fun_prop

theorem conj_ofSq (t : ℂ) : conj (F.ofSq t) = F.ofSq (conj t) := by simp [ofSq, conj_laguerreFun]

theorem ofReal_eval (r : Space) : F.eval r = F.ofSq (‖r‖ ^ 2) :=
  Complex.conj_eq_iff_re.1 (by simp [conj_ofSq])

/-- The derivative of a Laguerre series is again one. -/
theorem hasDerivAt_ofSq (t : ℂ) : HasDerivAt F.ofSq (F.derived.ofSq t) t := by
  refine (HasDerivAt.fun_sum fun n _ =>
    ((hasDerivAt_term _ n).comp t ((hasDerivAt_id' t).div_const _)).const_mul _).congr_deriv ?_
  --> ⊢ ∑ i ∈ range F.size, ↑(F.coeff i) * (-(laguerreFun i (t / ↑F.width ^ 2) / 2 + ∑ k ∈ range i, laguerreFun k (t / ↑F.width ^ 2)) * (1 / ↑F.width ^ 2)) = F.derived.ofSq t
  simp only [ofSq, derived, ← sum_filter]
  --> ⊢ … = ∑ x ∈ range F.size, ↑(-(F.coeff x / 2 + ∑ a ∈ range F.size with x < a, F.coeff a) / F.width ^ 2) * laguerreFun x (t / ↑F.width ^ 2)
  push_cast
  --> ⊢ … = ∑ x ∈ range F.size, -(↑(F.coeff x) / 2 + ∑ i ∈ range F.size with x < i, ↑(F.coeff i)) / ↑F.width ^ 2 * laguerreFun x (t / ↑F.width ^ 2)
  simp only [neg_mul, mul_neg, neg_div, sum_neg_distrib, add_div, add_mul, mul_add, sum_add_distrib,
    sum_div, sum_mul, mul_sum, neg_inj]
  --> ⊢ ∑ x ∈ range F.size, ↑(F.coeff x) * (laguerreFun x (t / ↑F.width ^ 2) / 2 * (1 / ↑F.width ^ 2)) + ∑ x ∈ range F.size, ∑ i ∈ range x, ↑(F.coeff x) * (laguerreFun i (t / ↑F.width ^ 2) * (1 / ↑F.width ^ 2)) = ∑ x ∈ range F.size, ↑(F.coeff x) / 2 / ↑F.width ^ 2 * laguerreFun x (t / ↑F.width ^ 2) + ∑ x ∈ range F.size, ∑ i ∈ range F.size with x < i, ↑(F.coeff i) / ↑F.width ^ 2 * laguerreFun x (t / ↑F.width ^ 2)
  refine congrArg₂ _ (sum_congr rfl fun _ _ => by ring)
    ((sum_comm' fun _ _ => ?_).trans (sum_congr rfl fun _ _ => sum_congr rfl fun _ _ => by ring))
  --> x✝¹ x✝ : ℕ
  --> ⊢ x✝¹ ∈ range F.size ∧ x✝ ∈ range x✝¹ ↔ x✝¹ ∈ {a ∈ range F.size | x✝ < a} ∧ x✝ ∈ range F.size
  simp only [mem_filter, mem_range]; /-> ⊢ x✝¹ < F.size ∧ x✝ < x✝¹ ↔ (x✝¹ < F.size ∧ x✝ < x✝¹) ∧ x✝ < F.size -/ omega

/-- The Gaussian envelope of a series, at a complex vector whose real and imaginary parts have the
lengths `x` and `y`. -/
theorem norm_ofSq_le {t : ℂ} {x y : ℝ} (h : IsSquareOf t x y) (hl : l ∈ Set.Ioo 0 1) :
    ‖F.ofSq t‖ ≤ F.height l * exp ((y ^ 2 / l - l * x ^ 2) / (2 * F.width ^ 2)) := by
  have h₁ := add_pos one_pos hl.1
  --> h₁ : 0 < 1 + l
  have e : (1 - (1 - l) / (1 + l)) / (1 + (1 - l) / (1 + l)) = l := by field_simp; /-> ⊢ 1 + l - (1 - l) = l * (1 + l + (1 - l)) -/ ring
  rw [height, sum_mul, sum_mul]
  --> ⊢ ‖F.ofSq t‖ ≤ ∑ i ∈ range F.size, |F.coeff i| / ((1 - l) / (1 + l)) ^ i * rexp (-1.5 * log (1 - (1 - l) / (1 + l))) * …
  refine norm_sum_le_of_le _ fun n _ =>
    (norm_mul_le_of_le (Complex.norm_real _).le ((h.div _).norm_laguerreFun_le
      (div_pos (sub_pos.2 hl.2) h₁) ((div_lt_one h₁).2 (by linarith [hl.1])) n)).trans_eq ?_
  --> n : ℕ;  x✝ : n ∈ range F.size
  --> ⊢ ‖F.coeff n‖ * ((((1 - l) / (1 + l)) ^ n)⁻¹ * (… * rexp (((y / F.width) ^ 2 / ((1 - (1 - l) / (1 + l)) / (1 + (1 - l) / (1 + l))) - (1 - (1 - l) / (1 + l)) / (1 + (1 - l) / (1 + l)) * (x / F.width) ^ 2) / 2))) = |F.coeff n| / ((1 - l) / (1 + l)) ^ n * rexp (-1.5 * log (1 - (1 - l) / (1 + l))) * …
  rw [e, ← mul_assoc, ← mul_assoc]
  --> ⊢ ‖F.coeff n‖ * (((1 - l) / (1 + l)) ^ n)⁻¹ * … * rexp (((y / F.width) ^ 2 / l - l * (x / F.width) ^ 2) / 2) = …
  exact congrArg₂ (· * exp ·) rfl (by ring)

theorem abs_eval_le (hl : l ∈ Set.Ioo 0 1) (r : Space) :
    |F.eval r| ≤ F.height l * gaussian (l / (2 * F.width ^ 2)) r :=
  (Complex.abs_re_le_norm _).trans ((F.norm_ofSq_le (isSquareOf_sq ‖r‖) hl).trans_eq
    (congrArg (F.height l * exp ·) (by rw [Complex.ofReal_re, Complex.ofReal_im]; /-> ⊢ (0 ^ 2 / l - l * ‖r‖ ^ 2) / (2 * F.width ^ 2) = -(l / (2 * F.width ^ 2)) * ‖r‖ ^ 2 -/ ring)))

theorem height_nonneg (hl : l ∈ Set.Ioo 0 1) : 0 ≤ F.height l :=
  nonneg_of_mul_nonneg_left ((abs_nonneg _).trans (F.abs_eval_le hl 0)) (gaussian_pos _ _)

variable {F}

theorem isSchwartz (h : 0 < F.width) : IsSchwartz (F.eval ·) := by
  simp only [ofReal_eval]; /-> ⊢ IsSchwartz fun x => F.ofSq (↑‖x‖ ^ 2) -/ exact .sum fun n _ => (isSchwartz_laguerreFun h n).const_mul _

/-- The Fourier transform of a Laguerre series is again one. -/
theorem hat_eval (h : 0 < F.width) (k : Space) : hat (F.eval ·) k = F.dual.eval k := by
  simp only [ofReal_eval, ofSq,
    hat_sum fun n _ => (isSchwartz_laguerreFun h n).integrable.const_mul _, hat_const_mul,
    hat_laguerreFun h, dual]
  --> ⊢ ∑ x ∈ range F.size, ↑(F.coeff x) * (↑(√(2 * π * F.width ^ 2) ^ 3) * (-1) ^ x * laguerreFun x (↑‖k‖ ^ 2 * ↑F.width ^ 2)) = ∑ x ∈ range F.size, ↑(√(2 * π * F.width ^ 2) ^ 3 * (-1) ^ x * F.coeff x) * laguerreFun x (↑‖k‖ ^ 2 / ↑F.width⁻¹ ^ 2)
  exact sum_congr rfl fun n _ => by push_cast [inv_pow, div_inv_eq_mul]; /-> n : ℕ;  x✝ : n ∈ range F.size  ⊢ ↑(F.coeff n) * (↑√(2 * π * F.width ^ 2) ^ 3 * (-1) ^ n * laguerreFun n (↑‖k‖ ^ 2 * ↑F.width ^ 2)) = ↑√(2 * π * F.width ^ 2) ^ 3 * (-1) ^ n * ↑(F.coeff n) * laguerreFun n (↑‖k‖ ^ 2 * ↑F.width ^ 2) -/ ring

end Series

end Jellium.Math

end

end Jellium.Math.Special.Series

section Jellium.Math.Complex.Point

/-!
# Points with complex coordinates

We continue functions of space to `ℂ³`. A radial function becomes a function of the bilinear square
`p.dot p`, which is holomorphic, unlike the squared norm. Growth is measured by the Euclidean length
of the imaginary part `p.im`.
-/

open Complex (I)
open scoped Shortcuts RealInnerProductSpace

namespace Jellium.Math

/-- A point with complex coordinates. -/
abbrev ComplexPoint := Fin 3 → ℂ

/-- The two complex ends of a dipole. -/
abbrev ComplexEnds := ComplexPoint × ComplexPoint

/-- A real point, as a complex one. -/
def ofSpace (x : Space) : ComplexPoint := fun i => x i

/-- A real dipole, as a complex one. -/
def ofDipole (A : Space × Space) : ComplexEnds := (ofSpace A.1, ofSpace A.2)

variable (p q : ComplexPoint) (x y : Space)

@[fun_prop]
theorem continuous_ofSpace : Continuous ofSpace := by unfold ofSpace; /-> ⊢ Continuous fun x i => ↑(x.ofLp i) -/ fun_prop

theorem ofSpace_add : ofSpace (x + y) = ofSpace x + ofSpace y :=
  funext fun _ => Complex.ofReal_add _ _

theorem ofSpace_sub : ofSpace (x - y) = ofSpace x - ofSpace y :=
  funext fun _ => Complex.ofReal_sub _ _

theorem star_ofSpace : star (ofSpace x) = ofSpace x := funext fun _ => Complex.conj_ofReal _

namespace ComplexPoint

/-- The real part. -/
def re : Space := .toLp 2 fun i => (p i).re

/-- The imaginary part. -/
def im : Space := .toLp 2 fun i => (p i).im

/-- The bilinear scalar product. -/
def dot : ℂ := ∑ i, p i * q i

@[fun_prop]
theorem continuous_re : Continuous re := by unfold re; /-> ⊢ Continuous fun p => WithLp.toLp 2 fun i => (p i).re -/ fun_prop

@[fun_prop]
theorem continuous_im : Continuous im := by unfold im; /-> ⊢ Continuous fun p => WithLp.toLp 2 fun i => (p i).im -/ fun_prop

@[simp] theorem re_ofSpace : (ofSpace x).re = x := rfl

@[simp] theorem im_ofSpace : (ofSpace x).im = 0 := rfl

@[simp] theorem re_add : (p + q).re = p.re + q.re := rfl

@[simp] theorem im_add : (p + q).im = p.im + q.im := rfl

@[simp] theorem re_sub : (p - q).re = p.re - q.re := rfl

@[simp] theorem im_sub : (p - q).im = p.im - q.im := rfl

@[simp] theorem re_star : (star p).re = p.re := rfl

@[simp] theorem im_star : (star p).im = -p.im := rfl

@[simp] theorem re_smul_ofSpace (z : ℂ) : (z • ofSpace x).re = z.re • x := by
  ext; /-> i✝ : Fin 3  ⊢ (z • ofSpace x).re.ofLp i✝ = (z.re • x).ofLp i✝ -/ simp [re, ofSpace]

@[simp] theorem im_smul_ofSpace (z : ℂ) : (z • ofSpace x).im = z.im • x := by
  ext; /-> i✝ : Fin 3  ⊢ (z • ofSpace x).im.ofLp i✝ = (z.im • x).ofLp i✝ -/ simp [im, ofSpace]

theorem ext {p q : ComplexPoint} (h : p.re = q.re) (h' : p.im = q.im) : p = q :=
  funext fun i => Complex.ext (congrArg (· i) h) (congrArg (· i) h')

/-- The real and imaginary parts of the bilinear product. -/
theorem dot_eq : p.dot q = ⟨⟪p.re, q.re⟫ - ⟪p.im, q.im⟫, ⟪p.re, q.im⟫ + ⟪p.im, q.re⟫⟩ := by
  simp only [dot, Fin.sum_univ_three, Math.inner_space, re, im, Complex.ext_iff, Complex.add_re,
    Complex.add_im, Complex.mul_re, Complex.mul_im]
  constructor <;> ring

theorem ofSpace_dot : (ofSpace x).dot p = ⟪x, p.re⟫ + ⟪x, p.im⟫ * I := by
  simp only [dot_eq, re_ofSpace, im_ofSpace, inner_zero_left, sub_zero, add_zero,
    Complex.mk_eq_add_mul_I]

end ComplexPoint

/-- The imaginary parts of both ends are at most `σ`. -/
def EndsInStrip (σ : ℝ) (A : ComplexEnds) : Prop := ‖A.1.im‖ ≤ σ ∧ ‖A.2.im‖ ≤ σ

end Jellium.Math

end Jellium.Math.Complex.Point

section Jellium.Math.Complex.Vitali

/-!
# Integrals and limits of entire functions

Both are again entire, if they are locally dominated. The reason is that Cauchy's formula writes an
entire function as an integral of its own values.
-/

open MeasureTheory Filter Topology Metric
open scoped Shortcuts

namespace Jellium.Math

/-- A locally dominated integral of entire functions is entire. -/
theorem differentiable_integral {E : Type*} [NormedAddCommGroup E] [NormedSpace ℂ E]
    [CompleteSpace E] {F : Space → ℂ → E} (hc : Continuous F.uncurry)
    (hd : ∀ t, Differentiable ℂ (F t))
    (hb : ∀ R, ∃ G : Space → ℝ, Integrable G ∧ ∀ z, ‖z‖ ≤ R → ∀ t, ‖F t z‖ ≤ G t) :
    Differentiable ℂ fun z => ∫ t, F t z := fun z₀ => by
  --> ⊢ DifferentiableAt ℂ (fun z => ∫ (t : Space), F t z) z₀
  obtain ⟨G, hG, hle⟩ := hb (‖z₀‖ + 1 + 1)
  --> G : Space → ℝ;  hG : Integrable G volume
  --> hle : ∀ (z : ℂ), ‖z‖ ≤ ‖z₀‖ + 1 + 1 → ∀ (t : Space), ‖F t z‖ ≤ G t
  have hm (z) : AEStronglyMeasurable (F · z) := (hc.uncurry_right z).aestronglyMeasurable
  refine (hasDerivAt_integral_of_dominated_loc_of_deriv_le (F' := fun z t => deriv (F t) z)
    (closedBall_mem_nhds z₀ one_pos) (.of_forall hm)
    (hG.mono' (hm _) (.of_forall (hle _ (by linarith))))
    ((stronglyMeasurable_deriv_with_param hc).comp_measurable
      (measurable_prodMk_right (y := z₀))).aestronglyMeasurable
    (.of_forall fun t z hz => ?_)
    (hG.div_const 1) (.of_forall fun t z _ => (hd t z).hasDerivAt)).2.differentiableAt
  --> t : Space;  z : ℂ;  hz : z ∈ closedBall z₀ 1  ⊢ ‖deriv (F t) z‖ ≤ G t / 1
  exact Complex.norm_deriv_le_of_forall_mem_sphere_norm_le one_pos (hd t).diffContOnCl fun w hw =>
    hle _ (by
      --> w : ℂ;  hw : w ∈ sphere z 1  ⊢ ‖w‖ ≤ ‖z₀‖ + 1 + 1
      grw [norm_le_of_mem_closedBall (sphere_subset_closedBall hw), norm_le_of_mem_closedBall hz]) t

/-- **Vitali's theorem**: a locally bounded pointwise limit of entire functions is entire, since
Cauchy's formula survives the limit. -/
theorem differentiable_of_tendsto {f : ℕ → ℂ → ℂ} {g : ℂ → ℂ} (hf : ∀ n, Differentiable ℂ (f n))
    (hb : ∀ R, ∃ C, ∀ z, ‖z‖ ≤ R → ∀ n, ‖f n z‖ ≤ C) (h : ∀ z, Tendsto (f · z) atTop (𝓝 (g z))) :
    Differentiable ℂ g := fun z => by
  --> ⊢ DifferentiableAt ℂ g z
  obtain ⟨C, hC⟩ := hb (‖z‖ + 1)
  --> C : ℝ;  hC : ∀ (z_1 : ℂ), ‖z_1‖ ≤ ‖z‖ + 1 → ∀ (n : ℕ), ‖f n z_1‖ ≤ C
  replace hC (θ) := hC _ (norm_le_of_mem_closedBall (circleMap_mem_closedBall z zero_le_one θ))
  --> hC : ∀ (θ : ℝ) (n : ℕ), ‖f n (circleMap z 1 θ)‖ ≤ C
  have hc (n) := (hf n).continuous.comp (continuous_circleMap z 1)
  --> hc : ∀ (n : ℕ), Continuous (f n ∘ circleMap z 1)
  have hg : CircleIntegrable g z (1 : NNReal) := (intervalIntegrable_const (c := C)).mono_fun'
    (aestronglyMeasurable_of_tendsto_ae atTop (fun n => (hc n).aestronglyMeasurable)
      (.of_forall fun _ => h _))
    (.of_forall fun θ => le_of_tendsto' (h _).norm (hC θ))
  refine ((hasFPowerSeriesOn_cauchy_integral hg one_pos).analyticAt.congr
    (eventually_of_mem (ball_mem_nhds z one_pos) fun w hw => ?_)).differentiableAt
  --> w : ℂ;  hw : w ∈ ball z 1
  --> ⊢ (fun w => (2 * ↑Real.pi * Complex.I)⁻¹ • ∮ (z : ℂ) in C(z, ↑1), (z - w)⁻¹ • g z) w = g w
  refine tendsto_nhds_unique ((Tendsto.const_smul ?_ _).congr fun n =>
    (hf n).diffContOnCl.two_pi_i_inv_smul_circleIntegral_sub_inv_smul hw) (h w)
  --> ⊢ Tendsto (fun x => ∮ (z : ℂ) in C(z, 1), (z - w)⁻¹ • f x z) atTop (𝓝 (∮ (z : ℂ) in C(z, ↑1), (z - w)⁻¹ • g z))
  have hk := ((continuous_circleMap 0 1).mul_const Complex.I).mul (continuous_circleMap_inv hw)
  --> hk : Continuous ((fun x => circleMap 0 1 x * Complex.I) * fun θ => (circleMap z 1 θ - w)⁻¹)
  simp only [circleIntegral, smul_smul, deriv_circleMap]
  --> ⊢ Tendsto (fun x => ∫ (θ : ℝ) in 0..2 * Real.pi, (circleMap 0 1 θ * Complex.I * (circleMap z 1 θ - w)⁻¹) • f x (circleMap z 1 θ)) atTop (𝓝 (∫ (θ : ℝ) in 0..2 * Real.pi, (circleMap 0 (↑1) θ * Complex.I * (circleMap z (↑1) θ - w)⁻¹) • g (circleMap z (↑1) θ)))
  exact intervalIntegral.tendsto_integral_filter_of_dominated_convergence _
    (.of_forall fun n => (hk.mul (hc n)).aestronglyMeasurable)
    (.of_forall fun n => .of_forall fun θ _ => norm_mul_le_of_le le_rfl (hC θ n))
    ((hk.norm.mul_const C).intervalIntegrable _ _) (.of_forall fun _ _ => (h _).const_mul _)

end Jellium.Math

end Jellium.Math.Complex.Vitali

section Jellium.Math.Complex.Entire

/-!
# Entire functions of several variables

A locally bounded function that is entire along every line is entire. So the usual theorems on
limits and integrals hold in any finite dimension. We express local boundedness by a continuous
majorant.

## Main statements

* `differentiable_of_lines` and `differentiable_of_limit`: the theorems of Osgood and Vitali.
* `IsEntireField.differentiable_integral`: integrals over space are entire in their parameters.
-/

open MeasureTheory Filter Topology Metric
open scoped Shortcuts ComplexInnerProductSpace

namespace Jellium.Math

/-- The Schwarz lemma on the disc of radius `1 / a`. -/
theorem norm_sub_le_of_disc {f : ℂ → ℂ} {a M : ℝ} (hf : Differentiable ℂ f) (h₀ : 0 ≤ a)
    (h₁ : a < 1) (h : ∀ z, ‖z‖ * a ≤ 1 → ‖f z - f 0‖ ≤ M) : ‖f 1 - f 0‖ ≤ M * a := by
  refine ge_of_tendsto (x := 𝓝[>] a) ((tendsto_id.const_mul M).mono_left nhdsWithin_le_nhds) ?_
  --> ⊢ ∀ᶠ (c : ℝ) in 𝓝[>] a, ‖f 1 - f 0‖ ≤ M * id c
  filter_upwards [Ioo_mem_nhdsGT h₁] with b hb
  --> b : ℝ;  hb : b ∈ Set.Ioo a 1  ⊢ ‖f 1 - f 0‖ ≤ M * id b
  have hb₀ := h₀.trans_lt hb.1
  --> hb₀ : 0 < b
  simpa [dist_eq_norm] using
    Complex.dist_le_div_mul_dist_of_mapsTo_ball (z := 1) (R₁ := b⁻¹) hf.differentiableOn
      (fun z hz => mem_closedBall_iff_norm.2
        (h z ((mul_le_mul_of_nonneg_right (mem_ball_zero_iff.1 hz).le h₀).trans
          (inv_mul_le_one_of_le₀ hb.1.le hb₀.le))))
      (by simpa using (one_lt_inv₀ hb₀).2 hb.2)

theorem exists_le_of_norm_le {X : Type*} [NormedAddCommGroup X] [ProperSpace X] {C : X → ℝ}
    (hC : Continuous C) (R : ℝ) : ∃ M, ∀ x, ‖x‖ ≤ R → C x ≤ M :=
  ((isCompact_closedBall 0 R).bddAbove_image hC.continuousOn).imp fun _ h x hx =>
    h ⟨x, mem_closedBall_zero_iff.2 hx, rfl⟩

variable {E : Type*} [NormedAddCommGroup E] [NormedSpace ℂ E] {f : E → ℂ} {C : E → ℝ}

private theorem norm_sub_le_of_line {x v : E} {M : ℝ}
    (hf : Differentiable ℂ fun z : ℂ => f (x + z • v)) (hv : ‖v‖ < 1)
    (h : ∀ w, ‖w‖ ≤ 1 → ‖f (x + w)‖ ≤ M) : ‖f (x + v) - f x‖ ≤ (M + M) * ‖v‖ := by
  simpa only [one_smul, zero_smul, add_zero] using norm_sub_le_of_disc hf (norm_nonneg v) hv
    fun z hz => norm_sub_le_of_le (h _ ((norm_smul _ _).trans_le hz)) (h _ (by simp))

variable [FiniteDimensional ℂ E]

/-- **Osgood's lemma.** Mixed differences are of second order, so partial derivatives add. -/
theorem differentiable_of_lines (hC : Continuous C) (h : ∀ x, ‖f x‖ ≤ C x)
    (hf : ∀ x v, Differentiable ℂ fun z : ℂ => f (x + z • v)) : Differentiable ℂ f := fun x => by
  --> ⊢ DifferentiableAt ℂ f x
  have := FiniteDimensional.proper ℂ E
  --> this : ProperSpace E
  obtain ⟨M, hM⟩ := exists_le_of_norm_le hC (‖x‖ + 1 + 1)
  -- Two uses of the Schwarz lemma bound a mixed difference by a multiple of `‖v‖ ‖w‖`.
  --> M : ℝ;  hM : ∀ (x_1 : E), ‖x_1‖ ≤ ‖x‖ + 1 + 1 → C x_1 ≤ M
  have key {v w : E} (hv : ‖v‖ < 1) (hw : ‖w‖ < 1) :=
    norm_sub_le_of_line (f := fun y => f (y + w) - f y) (x := x)
      (by simpa only [add_right_comm x w] using (hf (x + w) v).fun_sub (hf x v)) hv fun y hy =>
        norm_sub_le_of_line (hf _ _) hw fun z hz =>
          (h _).trans (hM _ (norm_add_le_of_le (norm_add_le_of_le le_rfl hy) hz))
  -- Add the coordinate directions one at a time.
  --> key : ∀ {v w : E}, ‖v‖ < 1 → ‖w‖ < 1 → ‖f (x + v + w) - f (x + v) - (f (x + w) - f x)‖ ≤ ((M + M) * ‖w‖ + (M + M) * ‖w‖) * ‖v‖
  let b := Module.finBasis ℂ E
  suffices DifferentiableAt ℂ
      (fun y => f (x + (∑ i, (b.coord i).toContinuousLinearMap.smulRight (b i)) y)) 0 by
    --> this : DifferentiableAt ℂ (fun y => f (x + (∑ i, (LinearMap.toContinuousLinearMap (b.coord i)).smulRight (b i)) y)) 0
    simpa [differentiableAt_comp_add_left] using this
  refine Finset.sum_induction _ (fun L : E →L[ℂ] E => DifferentiableAt ℂ (fun y => f (x + L y)) 0)
    (fun K L hK hL => ?_) (differentiableAt_const (f (x + 0))) fun i _ =>
      (hf x (b i)).comp (b.coord i).toContinuousLinearMap.differentiable 0
  --> K L : E →L[ℂ] E;  hK : DifferentiableAt ℂ (fun y => f (x + K y)) 0
  --> hL : DifferentiableAt ℂ (fun y => f (x + L y)) 0  ⊢ DifferentiableAt ℂ (fun y => f (x + (K + L) y)) 0
  have small (L : E →L[ℂ] E) : ∀ᶠ y in 𝓝 0, ‖L y‖ < 1 :=
    (L.continuous.norm.tendsto 0).eventually_lt_const (by simp)
  have : (fun y => f (x + K y + L y) - f (x + K y) - (f (x + L y) - f x)) =O[𝓝 0]
      (‖· - 0‖ ^ 2) := by
    simp only [sub_zero, sq]
    --> ⊢ (fun y => f (x + K y + L y) - f (x + K y) - (f (x + L y) - f x)) =O[𝓝 0] fun x => ‖x‖ * ‖x‖
    refine .trans (.of_bound (4 * M) ?_) ((K.isBigO_id _).norm_norm.mul (L.isBigO_id _).norm_norm)
    --> ⊢ ∀ᶠ (x_1 : E) in 𝓝 0, ‖f (x + K x_1 + L x_1) - f (x + K x_1) - (f (x + L x_1) - f x)‖ ≤ 4 * M * ‖‖K x_1‖ * ‖L x_1‖‖
    filter_upwards [small K, small L] with y h₁ h₂
    --> y : E;  h₁ : ‖K y‖ < 1;  h₂ : ‖L y‖ < 1
    --> ⊢ ‖f (x + K y + L y) - f (x + K y) - (f (x + L y) - f x)‖ ≤ 4 * M * ‖‖K y‖ * ‖L y‖‖
    exact (key h₁ h₂).trans_eq (by rw [norm_mul, norm_norm, norm_norm]; /-> ⊢ ((M + M) * ‖L y‖ + (M + M) * ‖L y‖) * ‖K y‖ = 4 * M * (‖K y‖ * ‖L y‖) -/ ring)
  have := ((this.hasFDerivAt one_lt_two).differentiableAt.fun_add (hL.sub_const (f x))).fun_add hK
  --> this : DifferentiableAt ℂ (fun i => f (x + K i + L i) - f (x + K i) - (f (x + L i) - f x) + (f (x + L i) - f x) + f (x + K i)) 0
  simpa only [sub_add_cancel, add_assoc x, add_apply] using this

/-- **Vitali's theorem.** A locally bounded pointwise limit of entire functions is entire. -/
theorem differentiable_of_limit {F : ℕ → E → ℂ} (hC : Continuous C) (h : ∀ x n, ‖F n x‖ ≤ C x)
    (hf : ∀ x, Tendsto (F · x) atTop (𝓝 (f x))) (hF : ∀ n, Differentiable ℂ (F n)) :
    Differentiable ℂ f :=
  differentiable_of_lines hC (fun x => le_of_tendsto' (hf x).norm (h x)) fun x v =>
    have hl := (differentiable_id.smul_const (𝕜 := ℂ) v).const_add x
    Math.differentiable_of_tendsto (fun n => (hF n).comp hl)
      (fun R => (exists_le_of_norm_le (hC.comp hl.continuous) R).imp
        fun _ hM z hz n => (h _ n).trans (hM z hz)) fun _ => hf _

/-- A family of vectors is weakly entire if its Gram kernel is entire. -/
theorem differentiable_inner_of_gram {H : Type*} [NormedAddCommGroup H] [InnerProductSpace ℂ H]
    [CompleteSpace H] {e : E → H} (hC : Continuous (‖e ·‖))
    (h : ∀ y, Differentiable ℂ fun x => ⟪e y, e x⟫) (v : H) :
    Differentiable ℂ fun x => ⟪v, e x⟫ := by
  -- Only the part of `v` in the family's closed span matters, and that is a limit of combinations.
  let K := Submodule.span ℂ (.range e)
  obtain ⟨a, ha, b, hb, rfl⟩ := K.topologicalClosure.exists_add_mem_mem_orthogonal v
  --> a : H;  ha : a ∈ K.topologicalClosure;  b : H;  hb : b ∈ K.topologicalClosureᗮ
  --> ⊢ Differentiable ℂ fun x => ⟪a + b, e x⟫
  obtain ⟨w, hw, hlim⟩ := mem_closure_iff_seq_limit.1 ha
  --> w : ℕ → H;  hw : ∀ (n : ℕ), w n ∈ ↑K.toAddSubmonoid;  hlim : Tendsto w atTop (𝓝 a)
  obtain ⟨M, hM⟩ := hlim.norm.bddAbove_range
  --> M : ℝ;  hM : M ∈ upperBounds (Set.range fun x => ‖w x‖)
  have hb (x) : ⟪b, e x⟫ = 0 :=
    inner_eq_zero_symm.1 (hb _ (K.le_topologicalClosure (Submodule.subset_span ⟨x, rfl⟩)))
  simp only [inner_add_left, hb, add_zero]
  --> ⊢ Differentiable ℂ fun x => ⟪a, e x⟫
  refine differentiable_of_limit (F := fun n x => ⟪w n, e x⟫) (hC.const_mul M)
    (fun x n =>
      (norm_inner_le_norm _ _).trans (mul_le_mul_of_nonneg_right (hM ⟨n, rfl⟩) (norm_nonneg _)))
    (fun _ => hlim.inner tendsto_const_nhds) fun n => ?_
  --> n : ℕ  ⊢ Differentiable ℂ fun x => ⟪w n, e x⟫
  obtain ⟨c, hc⟩ := Finsupp.mem_span_range_iff_exists_finsupp.1 (hw n)
  --> c : E →₀ ℂ;  hc : (c.sum fun i a => a • e i) = w n
  simp only [← hc, Finsupp.sum, sum_inner, inner_smul_left]
  --> ⊢ Differentiable ℂ fun x => ∑ x_1 ∈ c.support, (starRingEnd ℂ) (c x_1) * ⟪e x_1, e x⟫
  exact .fun_sum fun y _ => (h y).const_mul _

/-! ### Functions on space that depend on a complex parameter -/

/-- `F x` is a bounded integrable function on space, which is entire in the parameter `x`. -/
structure IsEntireField (F : E → Space → ℂ) : Prop where
  measurable : ∀ x, Measurable (F x)
  differentiable : ∀ t, Differentiable ℂ (F · t)
  dominated : ∃ (C : E → ℝ) (G : Space → ℝ),
    Continuous C ∧ Integrable G ∧ (∀ t, G t ∈ Set.Icc 0 1) ∧ ∀ x t, ‖F x t‖ ≤ C x * G t

namespace IsEntireField

variable {F F' : E → Space → ℂ}

section

omit [FiniteDimensional ℂ E]

theorem const {g : Space → ℂ} {M : ℝ} (hm : Measurable g) (hg : Integrable g)
    (h : ∀ t, ‖g t‖ ≤ M) : IsEntireField fun _ : E => g :=
  have h₀ : 0 < max M 1 := by positivity
  ⟨fun _ => hm, fun _ => differentiable_const _, _, _, continuous_const, hg.norm.div_const _,
    fun t => ⟨by positivity, div_le_one_of_le₀ (le_max_of_le_left (h t)) h₀.le⟩,
    fun _ _ => (mul_div_cancel₀ _ h₀.ne').ge⟩

variable (hF : IsEntireField F)
include hF

theorem integrable (x : E) : Integrable (F x) :=
  let ⟨_, _, _, hG, _, h⟩ := hF.dominated
  (hG.const_mul _).mono' (hF.measurable x).aestronglyMeasurable (.of_forall (h x))

theorem bounded : ∃ C : E → ℝ, Continuous C ∧ ∀ x t, ‖F x t‖ ≤ C x :=
  let ⟨_, _, hC, _, hG, h⟩ := hF.dominated
  ⟨_, hC.abs, fun x t => (h x t).trans
    ((mul_le_mul (le_abs_self _) (hG t).2 (hG t).1 (abs_nonneg _)).trans_eq (mul_one _))⟩

theorem memLp (x : E) : MemLp (F x) ⊤ :=
  let ⟨_, _, h⟩ := hF.bounded; memLp_top_of_bound (hF.integrable x).1 _ (.of_forall (h x))

/-- The `L¹` norm is locally bounded in the parameter. -/
theorem exists_integral_le : ∃ C : E → ℝ, Continuous C ∧ ∀ x, ∫ t, ‖F x t‖ ≤ C x :=
  let ⟨_, _, hC, hG, _, h⟩ := hF.dominated
  ⟨_, hC.mul_const _, fun x =>
    (integral_mono (hF.integrable x).norm (hG.const_mul _) (h x)).trans_eq (integral_const_mul _ _)⟩

theorem comp {E' : Type*} [NormedAddCommGroup E'] [NormedSpace ℂ E'] {γ : E' → E}
    (hγ : Differentiable ℂ γ) : IsEntireField fun x => F (γ x) :=
  let ⟨_, G, hC, hG, h₁, h⟩ := hF.dominated
  ⟨fun _ => hF.measurable _, fun t => (hF.differentiable t).comp hγ, _, G, hC.comp hγ.continuous,
    hG, h₁, fun _ => h _⟩

/-- An entire family that is dominated by an entire field is one too. -/
theorem of_le (hm : ∀ x, Measurable (F' x)) (hd : ∀ t, Differentiable ℂ (F' · t))
    (hC : Continuous C) (h : ∀ x t, ‖F' x t‖ ≤ ‖F x t‖ * C x) : IsEntireField F' :=
  let ⟨_, G, hD, hG, h₁, h₂⟩ := hF.dominated
  ⟨hm, hd, _, G, hD.mul hC.abs, hG, h₁, fun x t => (h x t).trans
    ((mul_le_mul_of_nonneg (h₂ x t) (le_abs_self _) (norm_nonneg _) (abs_nonneg _)).trans_eq
      (mul_right_comm _ _ _))⟩

theorem mul (hf : Differentiable ℂ f) : IsEntireField fun x t => F x t * f x :=
  hF.of_le (fun x => (hF.measurable x).mul_const _)
    (fun t => (hF.differentiable t).mul hf) hf.continuous.norm fun _ _ => norm_mul_le _ _

theorem add (hF' : IsEntireField F') : IsEntireField fun x t => F x t + F' x t := by
  obtain ⟨C, G, hC, hG, h₁, h⟩ := hF.dominated
  --> C : E → ℝ;  G : Space → ℝ;  hC : Continuous[PseudoMetricSpace.toUniformSpace.toTopologicalSpace, _] C
  --> hG : Integrable G volume;  h₁ : ∀ (t : Space), G t ∈ Set.Icc 0 1
  --> h : ∀ (x : E) (t : Space), ‖F x t‖ ≤ C x * G t
  obtain ⟨C', G', hC', hG', h₁', h'⟩ := hF'.dominated
  --> C' : E → ℝ;  G' : Space → ℝ
  --> hC' : Continuous[PseudoMetricSpace.toUniformSpace.toTopologicalSpace, _] C'
  --> hG' : Integrable G' volume;  h₁' : ∀ (t : Space), G' t ∈ Set.Icc 0 1
  --> h' : ∀ (x : E) (t : Space), ‖F' x t‖ ≤ C' x * G' t
  refine ⟨fun x => (hF.measurable x).add (hF'.measurable x),
    fun t => (hF.differentiable t).add (hF'.differentiable t), _, _, hC.abs.add hC'.abs,
    hG.sup hG', fun t => ⟨le_max_of_le_left (h₁ t).1, max_le (h₁ t).2 (h₁' t).2⟩,
    fun x t => (norm_add_le_of_le ?_ ?_).trans (add_mul _ _ _).ge⟩
  --> x : E;  t : Space  ⊢ ‖F x t‖ ≤ (fun x => |C x|) x * (G ⊔ G') t
  · exact (h x t).trans (mul_le_mul (le_abs_self _) (le_max_left _ _) (h₁ t).1 (abs_nonneg _))
  --> x : E;  t : Space  ⊢ ‖F' x t‖ ≤ (fun x => |C' x|) x * (G ⊔ G') t
  · exact (h' x t).trans (mul_le_mul (le_abs_self _) (le_max_right _ _) (h₁' t).1 (abs_nonneg _))

theorem sub (hF' : IsEntireField F') : IsEntireField fun x t => F x t - F' x t := by
  simpa only [mul_neg_one, sub_eq_add_neg] using hF.add (hF'.mul (differentiable_const (-1)))

theorem exp_sub_one : IsEntireField fun x t => Complex.exp (F x t) - 1 := by
  obtain ⟨C, hC, h⟩ := hF.bounded
  --> C : E → ℝ;  hC : Continuous[PseudoMetricSpace.toUniformSpace.toTopologicalSpace, _] C
  --> h : ∀ (x : E) (t : Space), ‖F x t‖ ≤ C x
  refine hF.of_le (fun x => (hF.measurable x).cexp.sub_const 1)
    (fun t => (hF.differentiable t).cexp.sub_const 1) hC.rexp
    fun x t => le_trans ?_ (mul_le_mul_of_nonneg_left (Real.exp_le_exp.2 (h x t)) (norm_nonneg _))
  --> x : E;  t : Space  ⊢ ‖Complex.exp (F x t) - 1‖ ≤ ‖F x t‖ * Real.exp ‖F x t‖
  simpa using Complex.norm_exp_sub_sum_le_norm_mul_exp (F x t) 1

end

/-- The integral of an entire field is entire. -/
theorem differentiable_integral (hF : IsEntireField F) : Differentiable ℂ fun x => ∫ t, F x t := by
  obtain ⟨D, hD, h⟩ := hF.exists_integral_le
  --> D : E → ℝ;  hD : Continuous[PseudoMetricSpace.toUniformSpace.toTopologicalSpace, _] D
  --> h : ∀ (x : E), ∫ (t : Space), ‖F x t‖ ≤ D x
  refine differentiable_of_lines hD (fun x => (norm_integral_le_integral_norm _).trans (h x))
    fun x v z => ?_
  --> x v : E;  z : ℂ  ⊢ DifferentiableAt ℂ (fun z => ∫ (t : Space), F (x + z • v) t) z
  replace hF := hF.comp (γ := fun z : ℂ => x + z • v) (by fun_prop)
  --> hF : IsEntireField fun x_1 => F (x + x_1 • v)
  obtain ⟨C, G, hC, hG, h₁, h⟩ := hF.dominated
  --> C : ℂ → ℝ;  G : Space → ℝ;  hC : Continuous C;  hG : Integrable G volume
  --> h₁ : ∀ (t : Space), G t ∈ Set.Icc 0 1;  h : ∀ (x_1 : ℂ) (t : Space), ‖F (x + x_1 • v) t‖ ≤ C x_1 * G t
  obtain ⟨M, hM⟩ := exists_le_of_norm_le hC (‖z‖ + 1 + 1)
  --> M : ℝ;  hM : ∀ (x : ℂ), ‖x‖ ≤ ‖z‖ + 1 + 1 → C x ≤ M
  have hm (w) := (hF.integrable w).1
  -- Differentiate under the integral. Cauchy's estimate dominates the derivative.
  --> hm : ∀ (w : ℂ), AEStronglyMeasurable (F (x + w • v)) volume
  refine (hasDerivAt_integral_of_dominated_loc_of_deriv_le (closedBall_mem_nhds z one_pos)
    (.of_forall hm) (hF.integrable z) ?_ (.of_forall fun t w hw => ?_)
    ((hG.const_mul M).div_const 1)
    (.of_forall fun t w _ => (hF.differentiable t w).hasDerivAt)).2.differentiableAt
  --> ⊢ AEStronglyMeasurable (fun t => deriv (fun x_1 => F (x + x_1 • v) t) z) volume
  · exact aestronglyMeasurable_of_tendsto_ae (𝓝[≠] z) (fun w => ((hm w).sub (hm z)).const_mul _)
      (.of_forall fun t => (hF.differentiable t z).hasDerivAt.tendsto_slope)
  --> t : Space;  w : ℂ;  hw : w ∈ closedBall z 1  ⊢ ‖deriv (fun x_1 => F (x + x_1 • v) t) w‖ ≤ M * G t / 1
  · exact Complex.norm_deriv_le_of_forall_mem_sphere_norm_le one_pos
      (hF.differentiable t).diffContOnCl fun y hy =>
        (h y t).trans (mul_le_mul_of_nonneg_right
          (hM y (by grw [norm_le_of_mem_closedBall (sphere_subset_closedBall hy),
            norm_le_of_mem_closedBall hw])) (h₁ t).1)

end IsEntireField

end Jellium.Math

end Jellium.Math.Complex.Entire

section Jellium.Math.Complex.ExponentialType

/-!
# Functions that grow like plane waves

A product of orbitals and kicks extends to a strip, where it grows no faster than a plane wave.
Keeping track of that rate, and not only of a bound on the whole strip, shows that the low Fourier
coefficients are of moderate size. So a rule that is exact only to 32 digits can integrate it.

In `HasExpType σ B M f`, think of `B` as a bandwidth and of `M` as the size of `f` on the real line.
Under products, bandwidths add and sizes multiply.

## Main statements

* `HasExpType.of_entire`: for an entire function, any bound on the real line can serve as `M`.
* `HasExpType.exists_fourier`: the Fourier coefficients are at most `M`, and beyond the frequency
  `B` they decay at the rate `σ`.
-/

open MeasureTheory Real Finset
open Complex (I)
open scoped Shortcuts ComplexConjugate Polynomial

namespace Jellium.Math

/-- `f` extends to `|Im z| < σ`, where it is at most `M * exp (B * |Im z|)`. -/
def HasExpType (σ B M : ℝ) (f : ℝ → ℂ) : Prop := Strip σ (fun z => M * exp (B * |z.im|)) f

variable {σ η B B' M M' R : ℝ} {f g : ℝ → ℂ} {c : ℂ}

theorem norm_cos_le_exp (z : ℂ) : ‖z.cos‖ ≤ exp |z.im| := by
  rw [Complex.cos, norm_div, Complex.norm_two, div_le_iff₀ two_pos, mul_two]
  apply norm_add_le_of_le <;> simp [Complex.norm_exp, neg_le_abs, le_abs_self]

theorem norm_sin_le_exp (z : ℂ) : ‖z.sin‖ ≤ exp |z.im| := by
  simpa [Complex.cos_sub_pi_div_two] using norm_cos_le_exp (z - π / 2)

theorem cos_re_im (z : ℂ) :
    z.cos.re = cos z.re * cosh z.im ∧ z.cos.im = -(sin z.re * sinh z.im) := by
  rw [Complex.cos_eq]; norm_cast
  simp [-Complex.ofReal_mul]

theorem sinh_le_chord {y : ℝ} (h₀ : 0 ≤ y) (h : y < η) : sinh y ≤ sinh η / η * y := by
  have hη := h₀.trans_lt h
  --> hη : 0 < η
  refine hasSum_le (fun n => ?_) (hasSum_sinh y) (((hasSum_sinh η).div_const η).mul_right y)
  --> n : ℕ  ⊢ y ^ (2 * n + 1) / ↑(2 * n + 1).factorial ≤ η ^ (2 * n + 1) / ↑(2 * n + 1).factorial / η * y
  calc _ ≤ η ^ (2 * n) * y / (2 * n + 1).factorial := by rw [pow_succ]; /-> ⊢ y ^ (2 * n) * y / ↑(2 * n + 1).factorial ≤ η ^ (2 * n) * y / ↑(2 * n + 1).factorial -/ gcongr
    _ = _ := by field

/-- The maximum principle for a function that is bounded in the right half plane. -/
theorem norm_le_of_half_plane (F : ℂ → ℂ) (C : ℝ) (hF : Differentiable ℂ F)
    (hC : ∀ w : ℂ, 0 ≤ w.re → ‖F w‖ ≤ C) (h : ∀ x : ℝ, ‖F (x * I)‖ ≤ M) (hc : 0 ≤ c.re) :
    ‖F c‖ ≤ M :=
  PhragmenLindelof.right_half_plane_of_bounded_on_real hF.diffContOnCl
    ⟨0, two_pos, 0,
      .of_bound C (Filter.mem_inf_of_right fun w hw => by simpa using hC w (le_of_lt hw))⟩
    ⟨C, Filter.eventually_map.2 (Filter.eventually_atTop.2 ⟨0, fun x hx => hC x hx⟩)⟩ h hc

namespace HasExpType
theorem const (hσ : 0 < σ) (h : ‖c‖ ≤ M) : HasExpType σ 0 M fun _ => c := by
  simpa [HasExpType] using Strip.const hσ h

theorem sum {ι : Type*} {s : Finset ι} {F : ι → ℝ → ℂ} {A : ι → ℝ} (hσ : 0 < σ)
    (h : ∀ i ∈ s, HasExpType σ B (A i) (F i)) :
    HasExpType σ B (∑ i ∈ s, A i) fun x => ∑ i ∈ s, F i x :=
  (Strip.sum s hσ h).mono fun _ _ => (sum_mul ..).ge

/-- By Phragmén and Lindelöf, the constant for an entire function is its bound on the real line. -/
theorem of_entire {G : ℂ → ℂ} (hσ : 0 < σ) (hG : Differentiable ℂ G) (he : ∀ x : ℝ, G x = f x)
    (hb : ∀ z, ‖G z‖ ≤ M' * exp (B * |z.im|)) (h : ∀ x, ‖f x‖ ≤ M) : HasExpType σ B M f := by
  -- Divided by its exponential growth, the function is bounded in the upper or lower half plane.
  have key (s : ℝ) (hs : |s| = 1) (w : ℂ) (hw : 0 ≤ w.re) :
      ‖G (s * I * w) / Complex.exp (B * w)‖ ≤ M := by
    refine norm_le_of_half_plane (fun w => G (s * I * w) / Complex.exp (B * w)) M'
      (by fun_prop (disch := simp)) (fun w hw => ?_) (fun x => ?_) hw
    --> hw✝ : 0 ≤ w✝.re  ⊢ ‖G (↑s * I * w) / Complex.exp (↑B * w)‖ ≤ M'
    · simpa [Complex.norm_exp, div_le_iff₀ (exp_pos _), hs, abs_of_nonneg hw] using hb (s * I * w)
    --> x : ℝ  ⊢ ‖G (↑s * I * (↑x * I)) / Complex.exp (↑B * (↑x * I))‖ ≤ M
    · simpa [Complex.norm_exp, ← he, mul_mul_mul_comm _ I] using h (-(s * x))
  refine Strip.of_entire hσ hG he fun z _ => (div_le_iff₀ (exp_pos _)).1 ?_
  --> z : ℂ;  x✝ : |z.im| < σ  ⊢ ‖G z‖ / rexp (B * |z.im|) ≤ M
  obtain ⟨e, h⟩ | ⟨e, h⟩ := abs_cases z.im
  --> e : |z.im| = z.im;  h : 0 ≤ z.im
  · simpa [Complex.norm_exp, e, ← mul_assoc] using key 1 abs_one (-I * z) (by simpa)
  --> e : |z.im| = -z.im;  h : z.im < 0
  · simpa [Complex.norm_exp, e, ← mul_assoc] using key (-1) (by simp) (I * z) (by simpa using h.le)

/-- The same for a function that extends to every strip. -/
theorem of_forall (hσ : 0 < σ) (H : ∀ τ, 0 < τ → HasExpType τ B M' f) (h : ∀ x, ‖f x‖ ≤ M) :
    HasExpType σ B M f := by
  choose G he hG using fun z : ℂ => (H (‖z‖ + 1) (by positivity)).extension
  --> G : ℂ → ℂ → ℂ;  he : ∀ (z : ℂ) (x : ℝ), G z ↑x = f x
  --> hG : ∀ (z z_1 : ℂ), |z_1.im| < ‖z‖ + 1 → DifferentiableAt ℂ (G z) z_1 ∧ ‖G z z_1‖ ≤ M' * rexp (B * |z_1.im|)
  replace hG (z w : ℂ) (h : ‖w‖ < ‖z‖ + 1) := hG z w (w.abs_im_le_norm.trans_lt h)
  --> hG : ∀ (z w : ℂ), ‖w‖ < ‖z‖ + 1 → DifferentiableAt ℂ (G z) w ∧ ‖G z w‖ ≤ M' * rexp (B * |w.im|)
  refine of_entire (G := fun z => G z z) hσ (fun z => ?_) (fun x => he x x)
    (fun z => (hG z z (lt_add_one _)).2) h
  --> z : ℂ  ⊢ DifferentiableAt ℂ (fun z => G z z) z
  refine (hG z z (lt_add_one _)).1.congr_of_eventuallyEq
    ((tendsto_norm.eventually_lt_const (lt_add_one _)).mono fun w hw => ?_)
  -- By the identity theorem, the extensions to different strips agree.
  --> w : ℂ;  hw : ‖w‖ < ‖z‖ + 1  ⊢ (fun z => G z z) w = G z w
  have on {R} (z) (h : R ≤ ‖z‖ + 1) : AnalyticOnNhd ℂ (G z) (Metric.ball 0 R) :=
    DifferentiableOn.analyticOnNhd
      (fun x hx => (hG z x ((mem_ball_zero_iff.1 hx).trans_le h)).1.differentiableWithinAt)
      Metric.isOpen_ball
  exact (on w (min_le_left ..)).eqOn_of_preconnected_of_frequently_eq (on z (min_le_right ..))
    (convex_ball ..).isPreconnected (Metric.mem_ball_self (by positivity))
    ((tendsto_add_one_div 0).frequently (.of_forall fun _ => by rw [he, he])) (by simpa using hw)

/-- Bernstein's inequality for a trigonometric polynomial. -/
theorem of_polynomial {p : ℝ[X]} {m k : ℕ} (hσ : 0 < σ) (hp : p.natDegree ≤ k)
    (he : ∀ θ, c * (sin θ ^ m * p.eval (cos θ) : ℝ) = f θ) (h : ∀ θ, ‖f θ‖ ≤ M) :
    HasExpType σ (m + k : ℕ) M f := by
  refine of_entire (G := fun z => c * (z.sin ^ m * ∑ i ∈ range (k + 1), p.coeff i * z.cos ^ i))
    (M' := ‖c‖ * ∑ i ∈ range (k + 1), ‖p.coeff i‖) hσ (by fun_prop)
    (by simpa [p.eval_eq_sum_range' (Nat.lt_succ_of_le hp)] using he) (fun z => ?_) h
  --> z : ℂ
  --> ⊢ ‖c * (Complex.sin z ^ m * ∑ i ∈ range (k + 1), ↑(p.coeff i) * Complex.cos z ^ i)‖ ≤ (‖c‖ * ∑ i ∈ range (k + 1), ‖p.coeff i‖) * rexp (↑(m + k) * |z.im|)
  have hpow {w : ℂ} {i j : ℕ} (h : ‖w‖ ≤ exp |z.im|) (hi : i ≤ j) : ‖w ^ i‖ ≤ exp |z.im| ^ j :=
    norm_pow w i ▸ (pow_le_pow_left₀ (norm_nonneg _) h i).trans
      (pow_le_pow_right₀ (one_le_exp (abs_nonneg _)) hi)
  refine (norm_mul_le_of_le le_rfl (norm_mul_le_of_le (hpow (norm_sin_le_exp z) le_rfl)
    (norm_sum_le_of_le _ fun i hi => norm_mul_le_of_le (Complex.norm_real _).le
      (hpow (norm_cos_le_exp z) (mem_range_succ_iff.1 hi))))).trans_eq ?_
  --> ⊢ ‖c‖ * (rexp |z.im| ^ m * ∑ b ∈ range k.succ, ‖p.coeff b‖ * rexp |z.im| ^ k) = …
  rw [exp_nat_mul, ← sum_mul]; /-> ⊢ ‖c‖ * (rexp |z.im| ^ m * ((∑ i ∈ range k.succ, ‖p.coeff i‖) * rexp |z.im| ^ k)) = … * rexp |z.im| ^ (m + k) -/ ring

/-- The bounds may be integrated over a parameter. -/
theorem integral {X : Type*} [MeasurableSpace X] {μ : Measure X} [SFinite μ] {F : X → ℝ → ℂ}
    {A : X → ℝ} (hσ : 0 < σ) (h : ∀ᵐ x ∂μ, HasExpType σ B (A x) (F x))
    (hm : ∀ t, Measurable (F · t)) (hA : Integrable A μ) :
    HasExpType σ B (∫ x, A x ∂μ) fun t => ∫ x, F x t ∂μ := by
  classical
  obtain ⟨s, ae, hs, h⟩ := h.exists_measurable_mem
  --> s : Set X;  ae : s ∈ MeasureTheory.ae μ;  hs : MeasurableSet s
  --> h : ∀ x ∈ s, HasExpType σ B (A x) (F x)
  refine (Strip.integral (μ := μ) (F := fun x t => if x ∈ s then F x t else 0)
    (β := fun x z => if x ∈ s then A x * exp (B * |z.im|) else 0) hσ (fun x => ?_)
    (fun t => .ite hs (hm t) measurable_const) fun z _ => ⟨_, hA.mul_const _,
      Filter.mem_of_superset ae fun x hx => by simp [hx], (integral_mul_const ..).le⟩).congr
    fun t => integral_congr_ae (Filter.mem_of_superset ae fun x hx => ite_eq_left hx)
  --> x : X
  --> ⊢ Strip σ (fun z => if x ∈ s then A x * rexp (B * |z.im|) else 0) fun t => if x ∈ s then F x t else 0
  split_ifs with hx
  --> hx : x ∈ s  ⊢ Strip σ (fun z => A x * rexp (B * |z.im|)) fun t => F x t
  exacts [h x hx, Strip.const hσ norm_zero.le]

variable (h : HasExpType σ B M f)
include h

theorem norm_le (x : ℝ) : ‖f x‖ ≤ M := by simpa using Strip.norm_le h x

theorem nonneg : 0 ≤ M := (norm_nonneg _).trans (h.norm_le 0)

theorem congr (e : ∀ x, f x = g x) : HasExpType σ B M g := Strip.congr h e

theorem mono (hB : B ≤ B') (hM : M ≤ M') : HasExpType σ B' M' f :=
  Strip.mono h fun _ _ => mul_le_mul hM (by gcongr) (exp_nonneg _) (h.nonneg.trans hM)

theorem add (h' : HasExpType σ B M' g) : HasExpType σ B (M + M') fun x => f x + g x :=
  (Strip.add h h').mono fun _ _ => (add_mul ..).ge

theorem mul (h' : HasExpType σ B' M' g) : HasExpType σ (B + B') (M * M') fun x => f x * g x :=
  (Strip.mul h h').mono fun _ _ => by rw [add_mul, exp_add, mul_mul_mul_comm]

theorem const_mul (hc : ‖c‖ ≤ R) : HasExpType σ B (R * M) fun x => c * f x :=
  zero_add B ▸ (const h.pos hc).mul h

theorem real_mul (a : ℝ) : HasExpType σ B (|a| * M) fun x => a * f x :=
  h.const_mul (Complex.norm_real a).le

theorem sub (h' : HasExpType σ B M' g) : HasExpType σ B (M + M') fun x => f x - g x := by
  simpa [sub_eq_add_neg] using h.add (h'.real_mul (-1))

theorem conjugate : HasExpType σ B M fun x => conj (f x) := by
  simpa [HasExpType] using Strip.conjugate h

theorem norm_sq : HasExpType σ (2 * B) (M ^ 2) fun x => (‖f x‖ ^ 2 : ℝ) := by
  simpa only [two_mul, Complex.mul_conj', ← sq, Complex.ofReal_pow] using h.mul h.conjugate

/-- We can substitute `R cos θ`, which maps the strip of width `η` to an ellipse inside that of
width `σ`. -/
theorem comp_cos (hB : 0 ≤ B) (hR : 0 < R) (hη : 0 < η) (hσ : R * sinh η = σ) :
    HasExpType η (B * (σ / η)) M fun θ => f (R * cos θ) := by
  obtain ⟨G, he, hG⟩ := h.extension
  --> G : ℂ → ℂ;  he : ∀ (x : ℝ), G ↑x = f x
  --> hG : ∀ (z : ℂ), |z.im| < σ → DifferentiableAt ℂ G z ∧ ‖G z‖ ≤ M * rexp (B * |z.im|)
  refine ⟨hη, fun z => G (R * z.cos), fun x => by simp [← he], fun z hz => ?_⟩
  --> z : ℂ;  hz : |z.im| < η
  --> ⊢ DifferentiableAt ℂ (fun z => G (↑R * Complex.cos z)) z ∧ ‖(fun z => G (↑R * Complex.cos z)) z‖ ≤ M * rexp (B * (σ / η) * |z.im|)
  have le : |(R * z.cos).im| ≤ σ / η * |z.im| := by
    rw [Complex.im_ofReal_mul, (cos_re_im z).2, abs_mul, abs_neg, abs_mul, abs_sinh, abs_of_pos hR,
      ← hσ]
    --> ⊢ R * (|sin z.re| * sinh |z.im|) ≤ R * sinh η / η * |z.im|
    linear_combination R * (sinh |z.im| * abs_sin_le_one z.re + sinh_le_chord (abs_nonneg _) hz)
  obtain ⟨hd, hb⟩ := hG _ (le.trans_lt
    ((mul_lt_mul_of_pos_left hz (div_pos h.pos hη)).trans_eq (div_mul_cancel₀ _ hη.ne')))
  --> hd : DifferentiableAt ℂ G (↑R * Complex.cos z)
  --> hb : ‖G (↑R * Complex.cos z)‖ ≤ M * rexp (B * |(↑R * Complex.cos z).im|)
  exact ⟨hd.comp z (by fun_prop),
    hb.trans (mul_le_mul_of_nonneg_left (exp_le_exp.2 (by linear_combination B * le)) h.nonneg)⟩

/-- The Fourier series. Each of its terms is an average of translates of `f`, and so can't grow
faster. -/
theorem exists_fourier (hB : 0 ≤ B) (hp : f.Periodic (2 * π)) :
    ∃ c : ℤ → ℂ, Summable c ∧ (∀ k, ‖c k‖ ≤ M ∧ ‖c k‖ ≤ M * exp (B * σ) * exp (-(σ * |(k : ℝ)|))) ∧
      ∀ θ : ℝ, HasSum (fun k => c k * .exp (k * θ * I)) (f θ) := by
  have : Fact (0 < 2 * π) := ⟨two_pi_pos⟩
  obtain ⟨G, hG⟩ : ∃ G : C(AddCircle (2 * π), ℂ), ∀ θ : ℝ, G θ = f θ :=
    ⟨⟨hp.lift, continuous_coinduced_dom.2 h.continuous⟩, fun _ => rfl⟩
  have he (k : ℤ) (θ : ℝ) : fourier k (θ : AddCircle (2 * π)) = .exp (k * θ * I) := by
    rw [fourier_coe_apply]; /-> ⊢ Complex.exp (2 * ↑π * I * ↑k * ↑θ / ↑(2 * π)) = Complex.exp (↑k * ↑θ * I) -/ exact congrArg _ (by push_cast; /-> ⊢ 2 * ↑π * I * ↑k * ↑θ / (2 * ↑π) = ↑k * ↑θ * I -/ field)
  have wave (k : ℤ) : HasExpType σ B M fun t => .exp ((k : ℝ) * t * I) * fourierCoeff G k := by
    refine (Strip.average (μ := AddCircle.haarAddCircle)
      (F := fun (x : AddCircle (2 * π)) t => fourier (-k) x * G (x + t)) (fun x => ?_)
      fun t => Continuous.measurable (by fun_prop)).congr fun t => ?_
    --> x : AddCircle (2 * π)
    --> ⊢ Strip σ (fun z => M * rexp (B * |z.im|)) fun t => (fourier (-k)) x * G (x + ↑t)
    · induction x using QuotientAddGroup.induction_on with | H x
      --> x : ℝ  ⊢ Strip σ (fun z => M * rexp (B * |z.im|)) fun t => (fourier (-k)) ↑x * G (↑x + ↑t)
      exact (((Strip.comp_add h x).const_mul (Circle.norm_coe _).le).mono (by simp)).congr
        fun t => congrArg₂ HMul.hMul rfl (hG _).symm
    --> t : ℝ  ⊢ ∫ (x : AddCircle (2 * π)), (fourier (-k)) x * G (x + ↑t) ∂AddCircle.haarAddCircle = …
    · rw [fourierCoeff, ← integral_const_mul, eq_comm, ← integral_add_right_eq_self _ ↑t]
      --> ⊢ ∫ (x : AddCircle (2 * π)), Complex.exp (↑↑k * ↑t * I) * (fourier (-k)) (x + ↑t) • G (x + ↑t) ∂AddCircle.haarAddCircle = …
      refine integral_congr_ae (.of_forall fun x => ?_)
      --> x : AddCircle (2 * π)  ⊢ (fun x => …) x = (fun x => (fourier (-k)) x * G (x + ↑t)) x
      induction x using QuotientAddGroup.induction_on with | H x
      --> x : ℝ
      --> ⊢ (fun x => Complex.exp (↑↑k * ↑t * I) * (fourier (-k)) (x + ↑t) • G (x + ↑t)) ↑x = (fun x => (fourier (-k)) x * G (x + ↑t)) ↑x
      simp only [← AddCircle.coe_add, he, smul_eq_mul, ← mul_assoc, ← Complex.exp_add]
      --> ⊢ Complex.exp (↑↑k * ↑t * I + ↑(-k) * ↑(x + t) * I) * G ↑(x + t) = Complex.exp (↑(-k) * ↑x * I) * G ↑(x + t)
      push_cast; /-> ⊢ Complex.exp (↑k * ↑t * I + -↑k * (↑x + ↑t) * I) * G ↑(x + t) = Complex.exp (-↑k * ↑x * I) * G ↑(x + t) -/ ring_nf
  have decay (k : ℤ) := Strip.amplitude_le (M := M * exp (B * σ)) <|
    Strip.mono (wave k) fun z hz => mul_le_mul_of_nonneg_left (by gcongr) h.nonneg
  --> decay : ∀ (k : ℤ), ‖fourierCoeff (⇑G) k‖ ≤ M * rexp (B * σ) * rexp (-(σ * |↑k|))
  have hs := (norm_tsum_int_sub_le h.pos decay 0).1
  --> hs : Summable (fourierCoeff ⇑G)
  exact ⟨_, hs, fun k => ⟨by simpa using (wave k).norm_le 0, decay k⟩, fun θ => by
    --> θ : ℝ  ⊢ HasSum (fun k => fourierCoeff (⇑G) k * Complex.exp (↑k * ↑θ * I)) (f θ)
    simpa only [he, hG, smul_eq_mul] using has_pointwise_sum_fourier_series_of_summable hs θ⟩

omit h in
/-- The sine coefficients of an analytic function decay exponentially. -/
theorem exists_sine_series (h : HasExpType σ (B + 1) M f) (hB : 0 ≤ B) (odd : ∀ θ, f (-θ) = -f θ)
    (hp : f.Periodic (2 * π)) :
    ∃ a : ℕ → ℂ, (∀ n, ‖a n‖ ≤ 2 * M ∧ ‖a n‖ ≤ 2 * (M * exp (B * σ)) * exp (-(σ * n))) ∧
      ∀ θ : ℝ, HasSum (fun n => a n * sin ((n + 1 : ℕ) * θ)) (f θ) := by
  obtain ⟨c, -, hc, series⟩ := h.exists_fourier (by linarith) hp
  --> c : ℤ → ℂ;  hc : ∀ (k : ℤ), ‖c k‖ ≤ M ∧ ‖c k‖ ≤ M * rexp ((B + 1) * σ) * rexp (-(σ * |↑k|))
  --> series : ∀ (θ : ℝ), HasSum (fun k => c k * Complex.exp (↑k * ↑θ * I)) (f θ)
  refine ⟨fun n => (c (n + 1) - c (-(n + 1))) * I, fun n => ?_, fun θ => ?_⟩
  --> n : ℕ
  --> ⊢ ‖(fun n => (c (↑n + 1) - c (-(↑n + 1))) * I) n‖ ≤ 2 * M ∧ ‖(fun n => (c (↑n + 1) - c (-(↑n + 1))) * I) n‖ ≤ …
  · have := And.intro (hc (n + 1)) (hc (-(n + 1)))
    --> this : (‖c (↑n + 1)‖ ≤ M ∧ ‖c (↑n + 1)‖ ≤ M * rexp ((B + 1) * σ) * rexp (-(σ * |↑(↑n + 1)|))) ∧ ‖c (-(↑n + 1))‖ ≤ M ∧ ‖c (-(↑n + 1))‖ ≤ M * rexp ((B + 1) * σ) * rexp (-(σ * |↑(-(↑n + 1))|))
    push_cast [abs_neg, abs_of_pos (n.cast_add_one_pos (α := ℝ)), mul_assoc, ← exp_add,
      show (B + 1) * σ + -(σ * (n + 1)) = B * σ + -(σ * n) by ring] at this ⊢
    --> this : (‖c (↑n + 1)‖ ≤ M ∧ ‖c (↑n + 1)‖ ≤ M * rexp (B * σ + -(σ * ↑n))) ∧ ‖c (-(↑n + 1))‖ ≤ M ∧ ‖c (-(↑n + 1))‖ ≤ M * rexp (B * σ + -(σ * ↑n))
    --> ⊢ ‖(c (↑n + 1) - c (-(↑n + 1))) * I‖ ≤ 2 * M ∧ ‖(c (↑n + 1) - c (-(↑n + 1))) * I‖ ≤ 2 * (M * rexp (B * σ + -(σ * ↑n)))
    grw [norm_mul, Complex.norm_I, norm_sub_le]
    --> ⊢ (‖c (↑n + 1)‖ + ‖c (-(↑n + 1))‖) * 1 ≤ 2 * M ∧ (‖c (↑n + 1)‖ + ‖c (-(↑n + 1))‖) * 1 ≤ 2 * (M * rexp (B * σ + -(σ * ↑n)))
    constructor <;> linarith
  -- Pair the frequencies `n` and `-n`.
  --> θ : ℝ
  --> ⊢ HasSum (fun n => (fun n => (c (↑n + 1) - c (-(↑n + 1))) * I) n * ↑(sin (↑(n + 1) * θ))) (f θ)
  · have total := (hasSum_nat_add_iff' 1).2 (((series θ).sub (series (-θ))).div_const 2).nat_add_neg
    refine (congrArg₂ (HasSum · ·) (funext fun n => ?_) (by simp [odd])).mp total
    --> n : ℕ
    --> ⊢ (c ↑(n + 1) * Complex.exp (↑↑(n + 1) * ↑θ * I) - c ↑(n + 1) * Complex.exp (↑↑(n + 1) * ↑(-θ) * I)) / 2 + (c (-↑(n + 1)) * Complex.exp (↑(-↑(n + 1)) * ↑θ * I) - c (-↑(n + 1)) * Complex.exp (↑(-↑(n + 1)) * ↑(-θ) * I)) / 2 = …
    push_cast [Complex.sin, neg_mul, mul_neg, neg_neg]
    --> ⊢ (c (↑n + 1) * Complex.exp ((↑n + 1) * ↑θ * I) - c (↑n + 1) * Complex.exp (-((↑n + 1) * ↑θ * I))) / 2 + (c (-(↑n + 1)) * Complex.exp (-((↑n + 1) * ↑θ * I)) - c (-(↑n + 1)) * Complex.exp ((↑n + 1) * ↑θ * I)) / 2 = (c (↑n + 1) - c (-(↑n + 1))) * I * ((Complex.exp (-((↑n + 1) * ↑θ * I)) - Complex.exp ((↑n + 1) * ↑θ * I)) * I / 2)
    grind [Complex.I_mul_I]

end HasExpType

/-! ### Examples -/

theorem hasExpType_sin (hσ : 0 < σ) : HasExpType σ 1 1 (sin ·) :=
  Strip.of_entire hσ Complex.differentiable_sin (by simp)
    fun z _ => by simpa using norm_sin_le_exp z

theorem hasExpType_cos (hσ : 0 < σ) (hR : 0 < R) : HasExpType σ 1 R fun θ => (R * cos θ : ℝ) :=
  Strip.of_entire (g := fun z => R * z.cos) hσ (by fun_prop) (by simp) fun z _ =>
    norm_mul_le_of_le (Complex.norm_of_nonneg hR.le).le (by simpa using norm_cos_le_exp z)

/-- A plane wave is of exponential type. -/
theorem hasExpType_fourierWave {x ω : Space} (hσ : 0 < σ) (hx : ‖x‖ ≤ B) (hω : ‖ω‖ = 1) :
    HasExpType σ B 1 fun t => fourierWave (t • ω) x := by
  refine Strip.of_entire (g := fun z => .exp (-(z * inner ℝ ω x) * I)) hσ (by fun_prop)
    (by simp [fourierWave, real_inner_smul_left]) fun z _ => ?_
  --> z : ℂ;  x✝ : |z.im| < σ  ⊢ ‖Complex.exp (-(z * ↑(inner ℝ ω x)) * I)‖ ≤ 1 * rexp (B * |z.im|)
  simpa [Complex.norm_exp, hω, mul_comm B] using
    le_of_abs_le <| norm_mul_le_of_le (le_refl ‖z.im‖)
      ((norm_inner_le_norm (𝕜 := ℝ) ω x).trans (show _ ≤ B by rwa [hω, one_mul]))

/-- A spherical Bessel function is an average of plane waves, and grows no faster than they do. -/
theorem hasExpType_bessel {r : ℝ} (hσ : 0 < σ) (hr : |r| ≤ B) (l : ℕ) :
    HasExpType σ B 1 fun k => bessel l (k * r) :=
  Strip.of_entire (g := fun z => cbessel l (z * r)) hσ (by fun_prop) (by simp [ofReal_bessel])
    fun z _ => (norm_cbessel_le l _).trans <| by
      --> ⊢ rexp |(z * ↑r).im| ≤ 1 * rexp (B * |z.im|)
      simpa [mul_comm B] using mul_le_mul_of_nonneg_left hr (abs_nonneg z.im)

end Jellium.Math

end Jellium.Math.Complex.ExponentialType

section Jellium.Math.Complex.ThreeLines

/-!
# From a bound in a strip to a rate of growth

A function may be far larger in a strip than on the real line. By Hadamard's three lines theorem, it
then grows no faster than a plane wave that joins the two bounds. So only the logarithm of the bound
in the strip matters.
-/

open Filter Topology Real
open Complex (I)
open scoped Shortcuts

namespace Jellium.Math

variable {Y B B' M M' : ℝ} {f : ℝ → ℂ}

/-- **The three lines theorem.** -/
theorem Strip.hasExpType (h : Strip Y (fun _ => M * exp (B * Y)) f) (hB : 0 ≤ B)
    (hM : ∀ x, ‖f x‖ ≤ M) : HasExpType Y B M f := by
  obtain ⟨hY, g, e, d⟩ := h
  --> hY : 0 < Y;  g : ℂ → ℂ;  e : ∀ (x : ℝ), g ↑x = f x
  --> d : ∀ (z : ℂ), |z.im| < Y → DifferentiableAt ℂ g z ∧ ‖g z‖ ≤ M * rexp (B * Y)
  refine ⟨hY, g, e, fun z hz => ⟨(d z hz).1, ?_⟩⟩
  --> z : ℂ;  hz : |z.im| < Y  ⊢ ‖g z‖ ≤ M * rexp (B * |z.im|)
  simp only [← e] at hM
  --> hM : ∀ (x : ℝ), ‖g ↑x‖ ≤ M
  clear e
  wlog h₀ : 0 ≤ z.im generalizing g z
  --> this : ∀ (g : ℂ → ℂ), (∀ (z : ℂ), |z.im| < Y → DifferentiableAt ℂ g z ∧ ‖g z‖ ≤ M * rexp (B * Y)) → ∀ (z : ℂ), |z.im| < Y → (∀ (x : ℝ), ‖g ↑x‖ ≤ M) → 0 ≤ z.im → ‖g z‖ ≤ M * rexp (B * |z.im|)
  --> h₀ : ¬0 ≤ z.im
  · simpa using this (g <| -·) (fun z hz => (d (-z) (by simpa)).imp_left (·.comp z (by fun_prop)))
      (-z) (by simpa) (fun x => by simpa using hM (-x)) (by simpa using le_of_not_ge h₀)
  --> h₀ : 0 ≤ z.im
  rw [abs_of_nonneg h₀] at hz ⊢
  -- The strip is open, so we work in a slightly narrower one, of height `b`, and let that grow.
  --> hz : z.im < Y  ⊢ ‖g z‖ ≤ M * rexp (B * z.im)
  have limit : ContinuousAt (fun b => M * exp (B * Y / b * z.im)) Y := by
    fun_prop (disch := positivity)
  rw [← mul_div_cancel_right₀ B hY.ne']
  --> ⊢ ‖g z‖ ≤ M * rexp (B * Y / Y * z.im)
  refine ge_of_tendsto (limit.mono_left nhdsWithin_le_nhds)
    (eventually_of_mem (Ioo_mem_nhdsLT hz) fun b hb => ?_)
  --> b : ℝ;  hb : b ∈ Set.Ioo z.im Y  ⊢ ‖g z‖ ≤ M * rexp (B * Y / b * z.im)
  have b₀ := h₀.trans_lt hb.1
  --> b₀ : 0 < b
  have norm (w : ℂ) :
      ‖g w * .exp ((B * Y / b : ℝ) * (w * I))‖ = ‖g w‖ / exp (B * Y / b * w.im) := by
    rw [norm_mul, Complex.norm_exp, Complex.re_ofReal_mul, Complex.mul_I_re, mul_neg, exp_neg]; /-> ⊢ ‖g w‖ * (rexp (B * Y / b * w.im))⁻¹ = ‖g w‖ / rexp (B * Y / b * w.im) -/ rfl
  have inside {w : ℂ} (h : w.im ∈ Set.Icc 0 b) :=
    d w (((abs_of_nonneg h.1).trans_le h.2).trans_lt hb.2)
  --> inside : ∀ {w : ℂ}, w.im ∈ Set.Icc 0 b → DifferentiableAt ℂ g w ∧ ‖g w‖ ≤ M * rexp (B * Y)
  rw [← div_le_iff₀ (exp_pos _), ← norm]
  -- Times a plane wave, the function is at most `M` on both edges, and hence between them.
  --> ⊢ ‖g z * Complex.exp (↑(B * Y / b) * (z * I))‖ ≤ M
  refine PhragmenLindelof.horizontal_strip (f := fun w => g w * .exp ((B * Y / b : ℝ) * (w * I)))
    (DifferentiableOn.diffContOnCl fun w hw => ?_)
    ⟨0, by simpa [pi_pos], 0,
      .of_bound (M * exp (B * Y)) (eventually_inf_principal.2 (.of_forall fun w hw => ?_))⟩
    (fun w hw => ?_) (fun w hw => ?_) h₀ hb.1.le
  --> w : ℂ;  hw : w ∈ closure (Complex.im ⁻¹' Set.Ioo 0 b)
  --> ⊢ DifferentiableWithinAt ℂ (fun w => g w * Complex.exp (↑(B * Y / b) * (w * I))) (closure (Complex.im ⁻¹' Set.Ioo 0 b)) w
  · rw [Complex.closure_preimage_im, closure_Ioo b₀.ne] at hw
    --> hw : w ∈ Complex.im ⁻¹' Set.Icc 0 b
    exact ((inside hw).1.mul (by fun_prop)).differentiableWithinAt
  --> w : ℂ;  hw : w ∈ Complex.im ⁻¹' Set.Ioo 0 b
  --> ⊢ ‖g w * Complex.exp (↑(B * Y / b) * (w * I))‖ ≤ M * rexp (B * Y) * ‖rexp (0 * rexp (0 * |w.re|))‖
  · rw [norm, zero_mul, exp_zero, norm_one, mul_one]
    --> ⊢ ‖g w‖ / rexp (B * Y / b * w.im) ≤ M * rexp (B * Y)
    exact (div_le_self (norm_nonneg _) (one_le_exp (mul_nonneg (by positivity) hw.1.le))).trans
      (inside ⟨hw.1.le, hw.2.le⟩).2
  --> w : ℂ;  hw : w.im = 0  ⊢ ‖g w * Complex.exp (↑(B * Y / b) * (w * I))‖ ≤ M
  · rw [norm, hw, mul_zero, exp_zero, div_one]
    --> ⊢ ‖g w‖ ≤ M
    lift w to ℝ using hw
    --> w : ℝ  ⊢ ‖g ↑w‖ ≤ M
    exact hM w
  --> w : ℂ;  hw : w.im = b  ⊢ ‖g w * Complex.exp (↑(B * Y / b) * (w * I))‖ ≤ M
  · rw [norm, hw, div_mul_cancel₀ _ b₀.ne', div_le_iff₀ (exp_pos _)]
    --> ⊢ ‖g w‖ ≤ M * rexp (B * Y)
    exact (inside ⟨hw ▸ b₀.le, hw.le⟩).2

/-- We may trade the size for the rate, as long as the bound holds on the real line, and doesn't
fall at the edge of the strip. -/
theorem HasExpType.trade (h : HasExpType Y B M f) (hB : 0 ≤ B) (hB' : 0 ≤ B')
    (hM : ∀ x, ‖f x‖ ≤ M') (edge : M * exp (B * Y) ≤ M' * exp (B' * Y)) : HasExpType Y B' M' f :=
  (Strip.mono h fun _ hz => by have := h.nonneg; grw [hz, edge]).hasExpType hB' hM

/-- In particular, the size can take up all the growth. -/
theorem HasExpType.flatten (h : HasExpType Y B M f) (hB : 0 ≤ B) (edge : M * exp (B * Y) ≤ M') :
    HasExpType Y 0 M' f :=
  Strip.mono h fun _ hz => by have := h.nonneg; /-> this : 0 ≤ M  ⊢ M * rexp (B * |x✝.im|) ≤ M' * rexp (0 * |x✝.im|) -/ grw [zero_mul, exp_zero, mul_one, hz, edge]

end Jellium.Math

end Jellium.Math.Complex.ThreeLines

section Jellium.Math.Complex.Identity

/-!
# From real points to complex ones

Identities between entire functions extend from real points to all. In particular, a radial function
depends only on the complex length of a point.

That length is a square root of `p.dot p`. It is not entire, but any even entire function of it is.

## Main statements

* `eq_of_ofSpace`: the identity theorem.
* `ComplexPoint.length_parts`: a point at the height `σ` has a length in the strip of width `σ`.
-/

open Real Filter Topology
open Complex (I)
open scoped Shortcuts RealInnerProductSpace

namespace Jellium.Math

theorem ComplexPoint.dot_self (p : ComplexPoint) :
    p.dot p = ⟨‖p.re‖ ^ 2 - ‖p.im‖ ^ 2, 2 * ⟪p.re, p.im⟫⟩ := by
  simp only [dot_eq, real_inner_self_eq_norm_sq, real_inner_comm p.re, two_mul]

theorem ofSpace_smul (t : ℝ) (x : Space) : ofSpace (t • x) = (t : ℂ) • ofSpace x := by
  ext; /-> x✝ : Fin 3  ⊢ ofSpace (t • x) x✝ = (↑t • ofSpace x) x✝ -/ simp [ofSpace]

/-- An entire function is determined by its values at real points. -/
theorem eq_of_ofSpace {f g : ComplexPoint → ℂ} (hf : Differentiable ℂ f) (hg : Differentiable ℂ g)
    (h : ∀ x, f (ofSpace x) = g (ofSpace x)) (p : ComplexPoint) : f p = g p := by
  -- Every point lies on a complex line that contains a real line.
  have hl : Differentiable ℂ fun z : ℂ => ofSpace p.re + z • ofSpace p.im := by fun_prop
  have ht : Tendsto Complex.ofReal (𝓝[≠] 0) (𝓝[≠] 0) :=
    Complex.continuous_ofReal.continuousWithinAt.tendsto_nhdsWithin
      fun _ => Complex.ofReal_ne_zero.2
  rw [ComplexPoint.ext (p := p) (q := ofSpace p.re + I • ofSpace p.im) (by simp) (by simp)]
  --> ⊢ f (ofSpace p.re + I • ofSpace p.im) = g (ofSpace p.re + I • ofSpace p.im)
  refine congrFun (AnalyticOnNhd.eq_of_frequently_eq (fun z _ => (hf.comp hl).analyticAt z)
    (fun z _ => (hg.comp hl).analyticAt z) (ht.frequently (.of_forall fun t => ?_))) I
  --> t : ℝ
  --> ⊢ (f ∘ fun z => ofSpace p.re + z • ofSpace p.im) ↑t = (g ∘ fun z => ofSpace p.re + z • ofSpace p.im) ↑t
  simp only [Function.comp, ← ofSpace_smul, ← ofSpace_add, h]

theorem IsEntireField.of_gaussian {F : ComplexPoint → Space → ℂ} {C : ComplexPoint → ℝ}
    {a : ℝ} (ha : 0 < a) (hm : ∀ p, Continuous (F p)) (hd : ∀ t, Differentiable ℂ (F · t))
    (hC : Continuous C) (h : ∀ p t, ‖F p t‖ ≤ C p * gaussian a t) : IsEntireField F :=
  ⟨fun p => (hm p).measurable, hd, C, _, hC, integrable_gaussian ha,
    fun t => ⟨(gaussian_pos a t).le, gaussian_le_one ha.le t⟩, h⟩

/-- An even entire function is an entire function of the square. -/
theorem exists_comp_sq {φ : ℂ → ℂ} (hφ : Differentiable ℂ φ) (even : ∀ z, φ (-z) = φ z) :
    ∃ g, Differentiable ℂ g ∧ ∀ z, g (z ^ 2) = φ z := by
  have root (z : ℂ) : φ ((z ^ 2) ^ (2⁻¹ : ℂ)) = φ z := by
    obtain h | h := sq_eq_sq_iff_eq_or_eq_neg.1 (Complex.cpow_ofNat_inv_pow (z ^ 2) 2) <;>
      simp only [h, even]
  -- Any branch of the root will do, so away from 0 we can choose an analytic one.
  have away {t : ℂ} (ht : t ≠ 0) : DifferentiableAt ℂ (fun u => φ (u ^ (2⁻¹ : ℂ))) t := by
    have e (u : ℂ) : φ (u ^ (2⁻¹ : ℂ)) = φ (t ^ (2⁻¹ : ℂ) * (u / t) ^ (2⁻¹ : ℂ)) := by
      rw [← root (_ * _), mul_pow, Complex.cpow_ofNat_inv_pow, Complex.cpow_ofNat_inv_pow,
        mul_div_cancel₀ _ ht]
    rw [funext e]
    --> ⊢ DifferentiableAt ℂ (fun x => φ (t ^ 2⁻¹ * (x / t) ^ 2⁻¹)) t
    exact (hφ _).comp t (((differentiableAt_id.div_const t).cpow_const (by simp [ht])).const_mul _)
  refine ⟨fun u => φ (u ^ (2⁻¹ : ℂ)), fun t => ?_, root⟩
  -- The singularity at 0 is removable.
  --> t : ℂ  ⊢ DifferentiableAt ℂ (fun u => φ (u ^ 2⁻¹)) t
  obtain rfl | ht := eq_or_ne t 0
  --> ⊢ DifferentiableAt ℂ (fun u => φ (u ^ 2⁻¹)) 0
  · exact (Complex.analyticAt_of_differentiable_on_punctured_nhds_of_continuousAt
      (eventually_nhdsWithin_of_forall fun _ => away) (hφ.continuous.continuousAt.comp
        (Complex.continuousAt_cpow_const_of_re_pos (.inl le_rfl) (by simp)))).differentiableAt
  --> ht : t ≠ 0
  · exact away ht

namespace ComplexPoint

variable (p : ComplexPoint)

/-- The complex length. -/
noncomputable def length : ℂ := p.dot p ^ (2⁻¹ : ℂ)

theorem length_sq : p.length ^ 2 = p.dot p := Complex.cpow_ofNat_inv_pow _ 2

theorem length_neg : (-p).length = p.length := by simp [length, dot]

theorem re_length_nonneg : 0 ≤ p.length.re := by
  rw [length, Complex.cpow_inv_two_re]; /-> ⊢ 0 ≤ √((‖p.dot p‖ + (p.dot p).re) / 2) -/ positivity

theorem dot_ofSpace_self (x : Space) : (ofSpace x).dot (ofSpace x) = ‖x‖ ^ 2 := by
  simp [ofSpace_dot]

@[simp] theorem length_ofSpace (x : Space) : (ofSpace x).length = ‖x‖ := by
  rw [length, dot_ofSpace_self]
  --> ⊢ (↑‖x‖ ^ 2) ^ 2⁻¹ = ↑‖x‖
  exact Complex.pow_cpow_ofNat_inv (by simp [Complex.arg_ofReal_of_nonneg, pi_pos])
    (by rw [Complex.arg_ofReal_of_nonneg (norm_nonneg x)]; /-> ⊢ 0 ≤ π / 2 -/ positivity)

/-- The parts of the length are shorter than those of the point, by the same amount in squares. -/
theorem length_parts :
    p.length.re ^ 2 - p.length.im ^ 2 = ‖p.re‖ ^ 2 - ‖p.im‖ ^ 2 ∧
    p.length.re ≤ ‖p.re‖ ∧ |p.length.im| ≤ ‖p.im‖ := by
  obtain ⟨h, h'⟩ := Complex.ext_iff.1 (p.length_sq.trans p.dot_self)
  --> h : (p.length ^ 2).re = { re := ‖p.re‖ ^ 2 - ‖p.im‖ ^ 2, im := 2 * ⟪p.re, p.im⟫ }.re
  --> h' : (p.length ^ 2).im = { re := ‖p.re‖ ^ 2 - ‖p.im‖ ^ 2, im := 2 * ⟪p.re, p.im⟫ }.im
  simp only [sq p.length, Complex.mul_re, Complex.mul_im] at h h'
  --> h : p.length.re * p.length.re - p.length.im * p.length.im = ‖p.re‖ ^ 2 - ‖p.im‖ ^ 2
  --> h' : p.length.re * p.length.im + p.length.im * p.length.re = 2 * ⟪p.re, p.im⟫
  have le := abs_real_inner_le_norm p.re p.im
  --> le : |⟪p.re, p.im⟫| ≤ ‖p.re‖ * ‖p.im‖
  rw [show ⟪p.re, p.im⟫ = p.length.re * p.length.im by linarith, abs_mul,
    abs_of_nonneg p.re_length_nonneg] at le
  --> le : p.length.re * |p.length.im| ≤ ‖p.re‖ * ‖p.im‖
  have re : p.length.re ≤ ‖p.re‖ := not_lt.1 fun lt =>
    le.not_gt (mul_lt_mul'' lt
      (lt_of_pow_lt_pow_left₀ 2 (abs_nonneg _) (by rw [sq_abs]; /-> lt : ‖p.re‖ < p.length.re  ⊢ ‖p.im‖ ^ 2 < p.length.im ^ 2 -/ nlinarith [norm_nonneg p.re]))
      (norm_nonneg _) (norm_nonneg _))
  exact ⟨by linarith, re, abs_le_of_sq_le_sq (by nlinarith [p.re_length_nonneg]) (norm_nonneg _)⟩

theorem norm_re_le : ‖p.re‖ ≤ p.length.re + ‖p.im‖ :=
  le_of_sq_le_sq (by nlinarith [p.length_parts.1, mul_nonneg p.re_length_nonneg (norm_nonneg p.im)])
    (add_nonneg p.re_length_nonneg (norm_nonneg _))

/-- An even entire function of the length is entire in the point. -/
theorem differentiable_comp_length {φ : ℂ → ℂ} (hφ : Differentiable ℂ φ)
    (even : ∀ z, φ (-z) = φ z) : Differentiable ℂ fun p : ComplexPoint => φ p.length := by
  obtain ⟨g, hg, e⟩ := exists_comp_sq hφ even
  --> g : ℂ → ℂ;  hg : Differentiable ℂ g;  e : ∀ (z : ℂ), g (z ^ 2) = φ z
  simp only [← e, length_sq, dot]
  --> ⊢ Differentiable ℂ fun p => g (∑ i, p i * p i)
  fun_prop

end ComplexPoint

end Jellium.Math

end Jellium.Math.Complex.Identity

section Jellium.Math.Complex.Polygon

/-!
# Cauchy's formula along a polygon

The values of entire functions at real points are integrals
along a contour about these points. Our contour is symmetric in both axes, and we fold its left half
onto the right one. It is a polygon, since the mean product of two poles along a straight leg is
elementary.

## Main statements

* `AvoidsReals.integral_poles`: that mean product.
* `norm_sum_le_polygon`: Cauchy's estimate for a sum of values.
-/

open MeasureTheory Real Finset
open Complex (I slitPlane)
open scoped Shortcuts ComplexConjugate

noncomputable section

namespace Jellium.Math

/-- The uniform distribution on a segment. -/
def onSegment (a b : ℂ) : Measure ℂ := (volume.restrict (.Ioc 0 1)).map fun t : ℝ => a + t * (b - a)

/-- The uniform distribution on a *leg*, which consists of a segment and its mirror image in the
real axis. -/
def legMeasure (a b : ℂ) : Measure ℂ :=
  (2⁻¹ : NNReal) • (onSegment a b + onSegment (conj a) (conj b))

/-- The plane without the real numbers up to `L`. There each pole up to `L` has a logarithm. -/
def cutPlane (L : ℝ) : Set ℂ := {z | ∀ p ≤ L, z - p ∈ slitPlane}

variable {E : Type} [NormedAddCommGroup E] {a b : ℂ} {f Φ : ℂ → ℂ} {L p q : ℝ}

instance : IsProbabilityMeasure (onSegment a b) :=
  ⟨by simp [onSegment, Measure.map_apply (by fun_prop : Measurable fun t : ℝ => a + t * (b - a))]⟩

instance : IsProbabilityMeasure (legMeasure a b) :=
  ⟨by simp [legMeasure, ENNReal.smul_def, ENNReal.inv_two_add_inv_two]⟩

theorem mem_segment {t : ℝ} (ht : t ∈ Set.Icc 0 1) : a + t * (b - a) ∈ segment ℝ a b :=
  (segment_eq_image' ..).ge ⟨t, ht, rfl⟩

theorem isCompact_segment : IsCompact (segment ℝ a b) :=
  segment_eq_image' ℝ a b ▸ isCompact_Icc.image (by fun_prop)

theorem ae_onSegment : ∀ᵐ z ∂onSegment a b, z ∈ segment ℝ a b :=
  (ae_map_iff (by fun_prop) isCompact_segment.measurableSet).2
    (ae_restrict_of_forall_mem measurableSet_Ioc fun _ ht => mem_segment ⟨ht.1.le, ht.2⟩)

theorem conj_mem_segment {z : ℂ} (h : z ∈ segment ℝ (conj a) (conj b)) :
    conj z ∈ segment ℝ a b := by
  obtain ⟨t, ht, rfl⟩ := (segment_eq_image' ..).le h
  --> t : ℝ;  ht : t ∈ Set.Icc 0 1
  --> h : (fun θ => (starRingEnd ℂ) a + θ • ((starRingEnd ℂ) b - (starRingEnd ℂ) a)) t ∈ …
  --> ⊢ (starRingEnd ℂ) ((fun θ => (starRingEnd ℂ) a + θ • ((starRingEnd ℂ) b - (starRingEnd ℂ) a)) t) ∈ segment ℝ a b
  simpa using mem_segment ht

theorem ae_leg : ∀ᵐ z ∂legMeasure a b, z ∈ segment ℝ a b ∨ conj z ∈ segment ℝ a b :=
  Measure.ae_smul_measure (ae_add_measure_iff.2
    ⟨ae_onSegment.mono fun _ => .inl, ae_onSegment.mono fun _ h => .inr (conj_mem_segment h)⟩) _

theorem continuousOn_pole (hp : p ≤ L) : ContinuousOn (fun z : ℂ => (z - p)⁻¹) (cutPlane L) :=
  .inv₀ (by fun_prop) fun _ h => Complex.slitPlane_ne_zero (h p hp)

/-! ### Integrals along a leg -/

/-- The segment from `a` to `b` avoids the real numbers up to `L`. -/
def AvoidsReals (L : ℝ) (a b : ℂ) : Prop := segment ℝ a b ⊆ cutPlane L

namespace AvoidsReals

variable (h : AvoidsReals L a b)
include h

theorem mirror : AvoidsReals L (conj a) (conj b) := fun z hz p hp => by
  --> ⊢ z - ↑p ∈ slitPlane
  simpa [slitPlane] using h (conj_mem_segment hz) p hp

theorem integrable {f : ℂ → E} (hf : ContinuousOn f (cutPlane L)) : Integrable f (onSegment a b) :=
  Measure.restrict_eq_self_of_ae_mem ae_onSegment ▸
    (hf.mono h).integrableOn_compact isCompact_segment

theorem integral_leg [NormedSpace ℝ E] {f : ℂ → E} (hf : ContinuousOn f (cutPlane L)) :
    Integrable f (legMeasure a b) ∧
    ∫ z, f z ∂legMeasure a b =
      (2⁻¹ : ℝ) • (∫ z, f z ∂onSegment a b + ∫ z, f z ∂onSegment (conj a) (conj b)) :=
  ⟨((h.integrable hf).add_measure (h.mirror.integrable hf)).smul_measure_nnreal, by
    --> ⊢ ∫ (z : ℂ), f z ∂legMeasure a b = 2⁻¹ • (∫ (z : ℂ), f z ∂onSegment a b + ∫ (z : ℂ), f z ∂onSegment ((starRingEnd ℂ) a) ((starRingEnd ℂ) b))
    rw [legMeasure, integral_smul_nnreal_measure,
      integral_add_measure (h.integrable hf) (h.mirror.integrable hf)]
    --> ⊢ 2⁻¹ • (∫ (x : ℂ), f x ∂onSegment a b + ∫ (x : ℂ), f x ∂…) = 2⁻¹ • (∫ (z : ℂ), f z ∂onSegment a b + ∫ (z : ℂ), f z ∂onSegment ((starRingEnd ℂ) a) ((starRingEnd ℂ) b))
    rfl⟩

/-- The fundamental theorem of calculus, along a segment. -/
theorem integral_deriv (hf : ContinuousOn f (cutPlane L))
    (hΦ : ∀ z ∈ cutPlane L, HasDerivAt Φ (f z) z) :
    (b - a) * ∫ z, f z ∂onSegment a b = Φ b - Φ a := by
  rw [onSegment, integral_map (by fun_prop) (h.integrable hf).1,
    ← intervalIntegral.integral_of_le zero_le_one]
  --> ⊢ (b - a) * ∫ (x : ℝ) in 0..1, f (a + ↑x * (b - a)) = Φ b - Φ a
  simpa using intervalIntegral.integral_unitInterval_deriv_eq_sub (z₀ := a) (z₁ := b - a)
    (hf.comp (by fun_prop) fun _ ht => h (mem_segment ht)) fun _ ht => hΦ _ (h (mem_segment ht))

/-- **The mean product of two poles** on a leg, by partial fractions. Their denominator `D` mustn't
vanish. For equal poles, this means that the segment doesn't point at them. -/
theorem integral_poles (hp : p ≤ L) (hq : q ≤ L) {D : ℂ} (ne : D ≠ 0)
    (e : (b - a) * conj (a - q) - conj (b - a) * (a - p) = D) :
    letI f (z : ℂ) := (z - p)⁻¹ * conj (z - q)⁻¹
    Integrable f (legMeasure a b) ∧
    ∫ z, f z ∂legMeasure a b =
      (((b - p).log - (a - p).log - conj ((b - q).log - (a - q).log)) / D).re := by
  have pole {p} (hp : p ≤ L) := h.integral_deriv (continuousOn_pole hp) fun z hz =>
    (Complex.hasDerivAt_log (hz p hp)).comp_sub_const z p
  --> pole : ∀ {p : ℝ}, p ≤ L → (b - a) * ∫ (z : ℂ), (z - ↑p)⁻¹ ∂onSegment a b = Complex.log (b - ↑p) - Complex.log (a - ↑p)
  have other := Complex.continuous_conj.comp_continuousOn' (continuousOn_pole hq)
  --> other : ContinuousOn (fun x => (starRingEnd ℂ) (x - ↑q)⁻¹) (cutPlane L)
  refine (h.integral_leg ((continuousOn_pole hp).fun_mul other)).imp_right (·.trans ?_)
  -- The mirror image gives the complex conjugate, so one segment is enough.
  --> x✝ : ∫ (z : ℂ), (z - ↑p)⁻¹ * (starRingEnd ℂ) (z - ↑q)⁻¹ ∂legMeasure a b = 2⁻¹ • (∫ (z : ℂ), (z - ↑p)⁻¹ * (starRingEnd ℂ) (z - ↑q)⁻¹ ∂onSegment a b + ∫ (z : ℂ), (z - ↑p)⁻¹ * (starRingEnd ℂ) (z - ↑q)⁻¹ ∂onSegment ((starRingEnd ℂ) a) ((starRingEnd ℂ) b))
  --> ⊢ 2⁻¹ • (∫ (z : ℂ), … ∂onSegment a b + ∫ (z : ℂ), … ∂onSegment ((starRingEnd ℂ) a) ((starRingEnd ℂ) b)) = …
  rw [Complex.re_eq_add_conj,
    ← eq_div_of_mul_eq (a := ∫ z, (z - p)⁻¹ * conj (z - q)⁻¹ ∂onSegment a b) ne]
  --> ⊢ … = (∫ (z : ℂ), (z - ↑p)⁻¹ * (starRingEnd ℂ) (z - ↑q)⁻¹ ∂onSegment a b + (starRingEnd ℂ) (∫ (z : ℂ), (z - ↑p)⁻¹ * (starRingEnd ℂ) (z - ↑q)⁻¹ ∂onSegment a b)) / 2
  · rw [← integral_conj, onSegment, onSegment]
    repeat rw [integral_map (by fun_prop) (Measurable.aestronglyMeasurable (by fun_prop))]
    simp [div_eq_inv_mul, mul_add]
  -- The denominator is the same at every point of the segment.
  --> ⊢ (∫ (z : ℂ), … ∂onSegment a b) * D = … - …
  rw [← pole hp, ← pole hq, map_mul, ← integral_conj, ← integral_const_mul, ← integral_const_mul,
    ← integral_sub ((h.integrable (continuousOn_pole hp)).const_mul _)
      ((h.integrable other).const_mul _), ← integral_mul_const]
  --> ⊢ ∫ (a : ℂ), (a - ↑p)⁻¹ * (starRingEnd ℂ) (a - ↑q)⁻¹ * D ∂onSegment a b = ∫ (a_1 : ℂ), (b - a) * (a_1 - ↑p)⁻¹ - (starRingEnd ℂ) (b - a) * (starRingEnd ℂ) (a_1 - ↑q)⁻¹ ∂onSegment a b
  refine integral_congr_ae (ae_onSegment.mono fun z hz => ?_)
  --> z : ℂ;  hz : z ∈ segment ℝ a b  ⊢ (fun a => …) z = (fun a_1 => …) z
  have first := Complex.slitPlane_ne_zero (h hz p hp)
  --> first : z - ↑p ≠ 0
  have second := (map_ne_zero conj).2 (Complex.slitPlane_ne_zero (h hz q hq))
  --> second : (starRingEnd ℂ) (z - ↑q) ≠ 0
  simp only [map_inv₀, ← e]
  --> ⊢ (z - ↑p)⁻¹ * ((starRingEnd ℂ) (z - ↑q))⁻¹ * ((b - a) * (starRingEnd ℂ) (a - ↑q) - (starRingEnd ℂ) (b - a) * (a - ↑p)) = (b - a) * (z - ↑p)⁻¹ - (starRingEnd ℂ) (b - a) * ((starRingEnd ℂ) (z - ↑q))⁻¹
  field_simp
  --> ⊢ (b - a) * (starRingEnd ℂ) (a - ↑q) - (starRingEnd ℂ) (b - a) * (a - ↑p) = (starRingEnd ℂ) (z - ↑q) * (b - a) - (z - ↑p) * (starRingEnd ℂ) (b - a)
  obtain ⟨t, -, rfl⟩ := (segment_eq_image' ..).le hz
  --> t : ℝ;  hz : (fun θ => a + θ • (b - a)) t ∈ segment ℝ a b
  --> first : (fun θ => a + θ • (b - a)) t - ↑p ≠ 0
  --> second : (starRingEnd ℂ) ((fun θ => a + θ • (b - a)) t - ↑q) ≠ 0
  --> ⊢ … = (starRingEnd ℂ) ((fun θ => a + θ • (b - a)) t - ↑q) * (b - a) - ((fun θ => a + θ • (b - a)) t - ↑p) * (starRingEnd ℂ) (b - a)
  simp; /-> ⊢ (b - a) * ((starRingEnd ℂ) a - ↑q) - ((starRingEnd ℂ) b - (starRingEnd ℂ) a) * (a - ↑p) = ((starRingEnd ℂ) a + ↑t * ((starRingEnd ℂ) b - (starRingEnd ℂ) a) - ↑q) * (b - a) - (a + ↑t * (b - a) - ↑p) * ((starRingEnd ℂ) b - (starRingEnd ℂ) a) -/ ring

end AvoidsReals

/-! ### Sums of values -/

/-- The folded integrand of Cauchy's formula has a primitive off the cut. That rises by `2 π i f p`
along half a turn about the origin. -/
theorem exists_primitive (hf : Differentiable ℂ f) (hp : |p| ≤ L) :
    ∃ Φ : ℂ → ℂ, (∀ z ∈ cutPlane L, HasDerivAt Φ (f z / (z - p) + f (-z) / (z - (-p : ℝ))) z) ∧
      ∀ z : ℂ, 0 < z.im → Φ z - Φ (-z) = 2 * π * I * f p := by
  -- Less its pole, the integrand is entire, and so has a primitive. The poles give logarithms.
  obtain ⟨P, hP⟩ := (differentiableOn_univ.1
    ((Complex.differentiableOn_dslope (c := p) Filter.univ_mem).2
      hf.differentiableOn)).isExactOn_univ
  --> P : ℂ → ℂ;  hP : ∀ z ∈ Set.univ, HasDerivAt P (dslope f (↑p) z) z
  refine ⟨fun z => P z + P (-z) + f p * ((z - p).log + (z - (-p : ℝ)).log), fun z hz => ?_,
    fun z hz => ?_⟩
  --> z : ℂ;  hz : z ∈ cutPlane L
  --> ⊢ HasDerivAt (fun z => P z + P (-z) + f ↑p * (Complex.log (z - ↑p) + Complex.log (z - ↑(-p)))) … z
  · obtain ⟨first, second⟩ := (abs_le'.1 hp).imp (hz _) (hz _)
    --> first : z - ↑p ∈ slitPlane;  second : z - ↑(-p) ∈ slitPlane
    have pole {p} (h) := (Complex.hasDerivAt_log h).comp_sub_const z p
    --> pole : ∀ {p : ℂ}, z - p ∈ slitPlane → HasDerivAt (fun x => Complex.log (x - p)) (z - p)⁻¹ z
    refine (((hP z trivial).fun_add ((hP _ trivial).comp z (hasDerivAt_neg z))).fun_add
      (((pole first).fun_add (pole second)).const_mul _)).congr_deriv ?_
    --> ⊢ dslope f (↑p) z + dslope f (↑p) (-z) * -1 + f ↑p * ((z - ↑p)⁻¹ + (z - ↑(-p))⁻¹) = f z / (z - ↑p) + f (-z) / (z - ↑(-p))
    apply Complex.slitPlane_ne_zero at first
    --> first : z - ↑p ≠ 0
    apply Complex.slitPlane_ne_zero at second
    --> second : z - ↑(-p) ≠ 0
    rw [← add_eq_of_eq_sub (sub_smul_dslope f p z), ← add_eq_of_eq_sub (sub_smul_dslope f p (-z))]
    --> ⊢ … = ((z - ↑p) • dslope f (↑p) z + f ↑p) / (z - ↑p) + ((-z - ↑p) • dslope f (↑p) (-z) + f ↑p) / (z - ↑(-p))
    push_cast [smul_eq_mul] at second ⊢
    --> second : z - -↑p ≠ 0
    --> ⊢ … + f ↑p * ((z - ↑p)⁻¹ + (z - -↑p)⁻¹) = ((z - ↑p) * dslope f (↑p) z + f ↑p) / (z - ↑p) + ((-z - ↑p) * dslope f (↑p) (-z) + f ↑p) / (z - -↑p)
    field
  -- Each of the two logarithms rises by `π i`.
  --> z : ℂ;  hz : 0 < z.im
  --> ⊢ (fun z => P z + P (-z) + f ↑p * (Complex.log (z - ↑p) + Complex.log (z - ↑(-p)))) z - (fun z => P z + P (-z) + f ↑p * (Complex.log (z - ↑p) + Complex.log (z - ↑(-p)))) (-z) = 2 * ↑π * I * f ↑p
  have jump (p : ℝ) : (-z - p).log = (z - (-p : ℝ)).log - π * I := by
    rw [show -z - p = -(z - (-p : ℝ)) by push_cast; ring, Complex.log, norm_neg,
      Complex.arg_neg_eq_arg_sub_pi_of_im_pos (by simpa), Complex.log]
    --> ⊢ ↑(log ‖z - ↑(-p)‖) + ↑((z - ↑(-p)).arg - π) * I = ↑(log ‖z - ↑(-p)‖) + ↑(z - ↑(-p)).arg * I - ↑π * I
    push_cast; /-> ⊢ ↑(log ‖z - -↑p‖) + (↑(z - -↑p).arg - ↑π) * I = ↑(log ‖z - -↑p‖) + ↑(z - -↑p).arg * I - ↑π * I -/ ring
  simp only [jump, neg_neg]; /-> ⊢ … - (P (-z) + P z + f ↑p * (Complex.log (z - ↑(-p)) - ↑π * I + (Complex.log (z - ↑p) - ↑π * I))) = 2 * ↑π * I * f ↑p -/ ring

/-- **Cauchy's estimate for a sum** of values of entire functions `G i` at real points `p i`. The
vertices `z` lead from the imaginary axis to the real one, beyond all those points. The modulus is
outside the folded sum `f`, so its terms may cancel at each point of the contour. -/
theorem norm_sum_le_polygon {ι : Type} {s : Finset ι} {G : ι → ℂ → ℂ} {p : ι → ℝ} {z : ℕ → ℂ}
    {K : ℕ} (hG : ∀ i, Differentiable ℂ (G i)) (hp : ∀ i ∈ s, |p i| ≤ L) (start : (z 0).re = 0)
    (high : 0 < (z 0).im) (stop : (z K).im = 0) (clear : ∀ k < K, AvoidsReals L (z k) (z (k + 1)))
    (e : ∀ ζ, ∑ i ∈ s, (G i ζ / (ζ - p i) + G i (-ζ) / (ζ - (-p i : ℝ))) = f ζ) :
    ‖∑ i ∈ s, G i (p i)‖ ≤
      ∑ k ∈ range K, ‖z (k + 1) - z k‖ / π * ∫ ζ, ‖f ζ‖ ∂legMeasure (z k) (z (k + 1)) := by
  choose! Φ slope jump using fun i hi => exists_primitive (hG i) (hp i hi)
  --> Φ : ι → ℂ → ℂ
  --> slope : ∀ i ∈ s, ∀ z ∈ cutPlane L, HasDerivAt (Φ i) (G i z / (z - ↑(p i)) + G i (-z) / (z - ↑(-p i))) z
  --> jump : ∀ i ∈ s, ∀ (z : ℂ), 0 < z.im → Φ i z - Φ i (-z) = 2 * ↑π * I * G i ↑(p i)
  have hf : ContinuousOn f (cutPlane L) := funext e ▸ continuousOn_finsetSum _ fun i hi =>
    have ⟨_, h⟩ := And.intro (hG i).continuous (abs_le'.1 (hp i hi))
    .add (.mul (by fun_prop) (continuousOn_pole h.1)) (.mul (by fun_prop) (continuousOn_pole h.2))
  have step {a b} (h : AvoidsReals L a b) :=
    h.integral_deriv hf fun ζ hζ => e ζ ▸ HasDerivAt.fun_sum fun i hi => slope i hi ζ hζ
  -- The jump of the primitive is the sum of its changes along the legs.
  --> step : ∀ {a b : ℂ}, AvoidsReals L a b → (b - a) * ∫ (z : ℂ), f z ∂onSegment a b = ∑ i ∈ s, Φ i b - ∑ i ∈ s, Φ i a
  have total := sum_range_sub (fun k => ∑ i ∈ s, Φ i (z k) - ∑ i ∈ s, Φ i (conj (z k))) K
  --> total : ∑ i ∈ range K, (∑ i_1 ∈ s, Φ i_1 (z (i + 1)) - ∑ i_1 ∈ s, Φ i_1 ((starRingEnd ℂ) (z (i + 1))) - (∑ i_1 ∈ s, Φ i_1 (z i) - ∑ i_1 ∈ s, Φ i_1 ((starRingEnd ℂ) (z i)))) = ∑ i ∈ s, Φ i (z K) - ∑ i ∈ s, Φ i ((starRingEnd ℂ) (z K)) - (∑ i ∈ s, Φ i (z 0) - ∑ i ∈ s, Φ i ((starRingEnd ℂ) (z 0)))
  rw [Complex.conj_eq_iff_im.2 stop, sub_self,
    show conj (z 0) = -z 0 by simp [Complex.ext_iff, start], ← sum_sub_distrib,
    sum_congr rfl fun i hi => jump i hi _ high, ← mul_sum] at total
  --> total : … = 0 - 2 * ↑π * I * ∑ i ∈ s, G i ↑(p i)
  rw [← mul_le_mul_iff_right₀ two_pi_pos, mul_sum]
  --> ⊢ 2 * π * ‖∑ i ∈ s, G i ↑(p i)‖ ≤ ∑ i ∈ range K, 2 * π * (‖z (i + 1) - z i‖ / π * ∫ (ζ : ℂ), ‖f ζ‖ ∂legMeasure (z i) (z (i + 1)))
  refine le_of_eq_of_le (by simp [abs_of_pos pi_pos]) (total ▸ norm_sum_le_of_le _ fun k hk => ?_)
  --> k : ℕ;  hk : k ∈ range K
  --> ⊢ ‖∑ i ∈ s, Φ i (z (k + 1)) - ∑ i ∈ s, Φ i ((starRingEnd ℂ) (z (k + 1))) - (∑ i ∈ s, Φ i (z k) - ∑ i ∈ s, Φ i ((starRingEnd ℂ) (z k)))‖ ≤ 2 * π * (‖z (k + 1) - z k‖ / π * ∫ (ζ : ℂ), ‖f ζ‖ ∂legMeasure (z k) (z (k + 1)))
  have h := clear k (mem_range.1 hk)
  --> h : AvoidsReals L (z k) (z (k + 1))
  grw [sub_sub_sub_comm, ← step h, ← step h.mirror, (h.integral_leg hf.norm).2, norm_sub_le,
    norm_mul, norm_mul, ← map_sub, Complex.norm_conj, norm_integral_le_integral_norm,
    norm_integral_le_integral_norm, smul_eq_mul]
  --> ⊢ ‖z (k + 1) - z k‖ * ∫ (a : ℂ), ‖f a‖ ∂onSegment (z k) (z (k + 1)) + ‖z (k + 1) - z k‖ * ∫ (a : ℂ), ‖f a‖ ∂onSegment ((starRingEnd ℂ) (z k)) ((starRingEnd ℂ) (z (k + 1))) ≤ 2 * π * (‖z (k + 1) - z k‖ / π * (2⁻¹ * (∫ (z : ℂ), ‖f z‖ ∂onSegment (z k) (z (k + 1)) + ∫ (z : ℂ), ‖f z‖ ∂onSegment ((starRingEnd ℂ) (z k)) ((starRingEnd ℂ) (z (k + 1))))))
  exact le_of_eq (by field)

end Jellium.Math

end

end Jellium.Math.Complex.Polygon

section Jellium.Math.Approximation.ExpSeries

/-!
# The series of a decaying exponential

Its error is at most the first term that we leave out, even while the terms are still growing. The
lower bounds use this to enclose sums of Gaussians by polynomials.
-/

open Finset Real
open scoped Nat

namespace Jellium

variable {x : ℝ}

/-- The error of the series for a decaying exponential is at most the next term. -/
theorem abs_exp_neg_sub_sum_le (n : ℕ) (hx : 0 ≤ x) :
    |exp (-x) - ∑ k ∈ range n, (-x) ^ k / k !| ≤ x ^ n / n ! := …  -- left out, as it's proved elsewhere

end Jellium

end Jellium.Math.Approximation.ExpSeries

section Jellium.Math.Approximation.ArrayNorms

/-!
# The Euclidean norm of an array of errors

Our computation applies up to twenty matrices in turn. A bound on the largest error would grow
severalfold with each. But the matrices are orthogonal, and leave the Euclidean norm of the errors
alone. Here are the rules for that norm.

`EuclideanLE` speaks of all finite sets of entries, so we never have to prove that an array is
finite.
-/

open Finset Real
open scoped Shortcuts

namespace Jellium

variable {ι κ : Type*} {P : ι → Prop} {Q : κ → Prop} {x y : ι → ℝ} {r r' : ℝ}

/-- The entries `x i` that satisfy `P i` have a Euclidean norm of at most `r`. -/
structure EuclideanLE (P : ι → Prop) (x : ι → ℝ) (r : ℝ) : Prop where
  nonneg : 0 ≤ r
  le (s : Finset ι) : (∀ i ∈ s, P i) → ∑ i ∈ s, x i ^ 2 ≤ r ^ 2

/-- The `m × n` corner of `A` has an operator norm of at most `g`. -/
def OpNormLE (m n : ℕ) (A : ℕ → ℕ → ℝ) (g : ℝ) : Prop :=
  ∀ x : ℕ → ℝ, ∑ i ∈ range m, (∑ k ∈ range n, A i k * x k) ^ 2 ≤ g ^ 2 * ∑ k ∈ range n, x k ^ 2

theorem OpNormLE.mono {m n m' n' : ℕ} {A : ℕ → ℕ → ℝ} (h : OpNormLE m n A r) (hm : m' ≤ m)
    (hn : n' ≤ n) : OpNormLE m' n' A r := fun x => by
  --> ⊢ ∑ i ∈ range m', (∑ k ∈ range n', A i k * x k) ^ 2 ≤ r ^ 2 * ∑ k ∈ range n', x k ^ 2
  have := h fun k => if k ∈ range n' then x k else 0
  --> this : ∑ i ∈ range m, (∑ k ∈ range n, A i k * if k ∈ range n' then x k else 0) ^ 2 ≤ r ^ 2 * ∑ k ∈ range n, (if k ∈ range n' then x k else 0) ^ 2
  simp only [mul_ite, ite_pow, mul_zero, zero_pow two_ne_zero, sum_ite_mem, range_inter_range,
    min_eq_right hn] at this
  --> this : ∑ x_1 ∈ range m, (∑ x_2 ∈ range n', A x_1 x_2 * x x_2) ^ 2 ≤ r ^ 2 * ∑ x_1 ∈ range n', x x_1 ^ 2
  exact le_trans (by gcongr) this

theorem euclideanLE_finset (s : Finset ι) (h : ∀ i, x i ^ 2 ≤ y i) :
    EuclideanLE (· ∈ s) x √(∑ i ∈ s, y i) := by
  have pos (i) := (sq_nonneg _).trans (h i)
  --> pos : ∀ (i : ι), 0 ≤ y i
  refine ⟨sqrt_nonneg _, fun t ht => ?_⟩
  --> t : Finset ι;  ht : ∀ i ∈ t, i ∈ s  ⊢ ∑ i ∈ t, x i ^ 2 ≤ √(∑ i ∈ s, y i) ^ 2
  rw [sq_sqrt (sum_nonneg fun i _ => pos i)]
  --> ⊢ ∑ i ∈ t, x i ^ 2 ≤ ∑ i ∈ s, y i
  exact (sum_le_sum fun i _ => h i).trans (sum_le_sum_of_subset_of_nonneg ht fun i _ _ => pos i)

theorem euclideanLE_const (s : Finset ι) (h : 0 ≤ r) :
    EuclideanLE (· ∈ s) (fun _ => r) (√(#s) * r) := by
  simpa [h] using euclideanLE_finset (x := fun _ => r) s fun _ => le_rfl

namespace EuclideanLE

theorem zero : EuclideanLE P (fun _ => 0) 0 := ⟨le_rfl, by simp⟩

theorem mono {P' : ι → Prop} (h : EuclideanLE P x r) (hr : r ≤ r')
    (hy : ∀ i, P' i → y i ≠ 0 → P i ∧ |y i| ≤ |x i|) : EuclideanLE P' y r' := by
  refine ⟨h.nonneg.trans hr, fun s hs => ?_⟩
  --> s : Finset ι;  hs : ∀ i ∈ s, P' i  ⊢ ∑ i ∈ s, y i ^ 2 ≤ r' ^ 2
  have kept (i) (hi : i ∈ {i ∈ s | y i ≠ 0}) := hy i (hs i (mem_filter.1 hi).1) (mem_filter.1 hi).2
  --> kept : ∀ i ∈ {i ∈ s | y i ≠ 0}, P i ∧ |y i| ≤ |x i|
  rw [← sum_filter_of_ne (p := (y · ≠ 0)) (by simp)]
  --> ⊢ ∑ x ∈ s with y x ≠ 0, y x ^ 2 ≤ r' ^ 2
  exact (sum_le_sum fun i hi => sq_le_sq.2 (kept i hi).2).trans
    ((h.le _ fun i hi => (kept i hi).1).trans (pow_le_pow_left₀ h.nonneg hr 2))

theorem sqrt_le (h : EuclideanLE P x r) (s : Finset ι) (hs : ∀ i ∈ s, P i) :
    √(∑ i ∈ s, x i ^ 2) ≤ r :=
  sqrt_le_iff.2 ⟨h.nonneg, h.le s hs⟩

theorem abs_le (h : EuclideanLE P x r) {i : ι} (hi : P i) : |x i| ≤ r := by
  simpa [sqrt_sq_eq_abs] using h.sqrt_le {i} (by simpa)

/-- The inequality of Cauchy and Schwarz. -/
theorem sum_mul_le (hx : EuclideanLE P x r) (hy : EuclideanLE P y r') (s : Finset ι)
    (hs : ∀ i ∈ s, P i) : ∑ i ∈ s, x i * y i ≤ r * r' := by
  grw [sum_mul_le_sqrt_mul_sqrt, hy.sqrt_le s hs, hx.sqrt_le s hs]
  --> ⊢ 0 ≤ r'
  exact hy.nonneg

/-- The triangle inequality. -/
theorem add (hx : EuclideanLE P x r) (hy : EuclideanLE P y r') :
    EuclideanLE P (fun i => x i + y i) (r + r') := by
  refine ⟨add_nonneg hx.nonneg hy.nonneg, fun s hs => ?_⟩
  --> s : Finset ι;  hs : ∀ i ∈ s, P i  ⊢ ∑ i ∈ s, (x i + y i) ^ 2 ≤ (r + r') ^ 2
  simp only [add_sq, sum_add_distrib, mul_assoc, ← mul_sum]
  --> ⊢ ∑ x_1 ∈ s, x x_1 ^ 2 + 2 * ∑ i ∈ s, x i * y i + ∑ x ∈ s, y x ^ 2 ≤ r ^ 2 + 2 * (r * r') + r' ^ 2
  linarith [hx.le s hs, hy.le s hs, hx.sum_mul_le hy s hs]

theorem mul (h : EuclideanLE P x r) (hr : 0 ≤ r') (hy : ∀ i, y i ^ 2 ≤ r' ^ 2) :
    EuclideanLE P (fun i => y i * x i) (r' * r) :=
  ⟨mul_nonneg hr h.nonneg, fun s hs => by
    --> ⊢ ∑ i ∈ s, (y i * x i) ^ 2 ≤ (r' * r) ^ 2
    simp only [mul_pow]
    --> ⊢ ∑ x_1 ∈ s, y x_1 ^ 2 * x x_1 ^ 2 ≤ r' ^ 2 * r ^ 2
    grw [← h.le s hs, mul_sum, hy]⟩

theorem const_mul (h : EuclideanLE P x r) (c : ℝ) (hc : 0 ≤ c := by positivity) :
    EuclideanLE P (c * x ·) (c * r) := h.mul hc fun _ => le_rfl

/-- Relabelling. Up to `n` entries, with different tags, may have the same source. -/
theorem comp_tagged (h : EuclideanLE P x r) (σ : κ → ι) (tag : κ → ℕ) {n : ℕ}
    (maps : ∀ k, Q k → P (σ k) ∧ tag k < n)
    (inj : ∀ k k', Q k → Q k' → σ k = σ k' → tag k = tag k' → k = k') :
    EuclideanLE Q (fun k => x (σ k)) (√n * r) := by
  classical
  refine ⟨mul_nonneg (sqrt_nonneg _) h.nonneg, fun s hs => ?_⟩
  --> s : Finset κ;  hs : ∀ i ∈ s, Q i  ⊢ ∑ i ∈ s, x (σ i) ^ 2 ≤ (√↑n * r) ^ 2
  rw [← sum_fiberwise_of_maps_to fun k hk => mem_range.2 (maps k (hs k hk)).2]
  --> ⊢ ∑ j ∈ range n, ∑ i ∈ s with tag i = j, x (σ i) ^ 2 ≤ (√↑n * r) ^ 2
  refine (sum_le_card_nsmul _ _ (r ^ 2) fun t _ => ?_).trans (by simp [mul_pow])
  --> t : ℕ;  x✝ : t ∈ range n  ⊢ ∑ i ∈ s with tag i = t, x (σ i) ^ 2 ≤ r ^ 2
  rw [← sum_image (f := (x · ^ 2)) (g := σ) fun k _ k' _ => by grind]
  --> ⊢ ∑ x_1 ∈ image σ ({i ∈ s | tag i = t}), x x_1 ^ 2 ≤ r ^ 2
  exact h.le _ (by grind)

/-- An injective relabelling doesn't raise the norm. -/
theorem comp (h : EuclideanLE P x r) (σ : κ → ι) (maps : ∀ k, Q k → P (σ k))
    (inj : ∀ k k', Q k → Q k' → σ k = σ k' → k = k') : EuclideanLE Q (fun k => x (σ k)) r := by
  simpa using h.comp_tagged σ 0 (n := 1) (by simpa) (by simpa)

/-- The norm of an array is the norm of the norms of its rows. -/
theorem rows_iff {t : ι → Finset κ} {x : ι × κ → ℝ} :
    EuclideanLE (fun i => P i.1 ∧ i.2 ∈ t i.1) x r ↔
      EuclideanLE P (fun i => √(∑ k ∈ t i, x (i, k) ^ 2)) r := by
  classical
  have full (s : Finset ι) :
      ∑ i ∈ s, √(∑ k ∈ t i, x (i, k) ^ 2) ^ 2 = ∑ i ∈ s.biUnion fun i => {i} ×ˢ t i, x i ^ 2 := by
    rw [sum_finset_product _ s t (by grind)]
    --> ⊢ ∑ i ∈ s, √(∑ k ∈ t i, x (i, k) ^ 2) ^ 2 = ∑ c ∈ s, ∑ a ∈ t c, x (c, a) ^ 2
    exact sum_congr rfl fun _ _ => sq_sqrt (by positivity)
  refine ⟨fun h => ⟨h.nonneg, fun s hs => full s ▸ h.le _ (by grind)⟩,
    fun h => ⟨h.nonneg, fun s hs => ?_⟩⟩
  --> h : EuclideanLE P (fun i => √(∑ k ∈ t i, x (i, k) ^ 2)) r;  s : Finset (ι × κ)
  --> hs : ∀ i ∈ s, P i.1 ∧ i.2 ∈ t i.1  ⊢ ∑ i ∈ s, x i ^ 2 ≤ r ^ 2
  grw [← h.le (s.image (·.1)) (by grind), full]
  --> ⊢ ∑ i ∈ s, x i ^ 2 ≤ ∑ i ∈ (image (fun x => x.1) s).biUnion fun i => {i} ×ˢ t i, x i ^ 2
  gcongr
  --> ⊢ s ⊆ (image (fun x => x.1) s).biUnion fun i => {i} ×ˢ t i
  exact fun i hi => mem_biUnion.2 ⟨_, mem_image_of_mem _ hi, by grind⟩

/-- The norm of an outer product. -/
theorem prod {y : κ → ℝ} (hx : EuclideanLE P x r) (hy : EuclideanLE Q y r') :
    EuclideanLE (fun i : ι × κ => P i.1 ∧ Q i.2) (fun i => x i.1 * y i.2) (r * r') := by
  classical
  refine ⟨mul_nonneg hx.nonneg hy.nonneg, fun s hs => ?_⟩
  --> s : Finset (ι × κ);  hs : ∀ i ∈ s, P i.1 ∧ Q i.2  ⊢ ∑ i ∈ s, (x i.1 * y i.2) ^ 2 ≤ (r * r') ^ 2
  grw [subset_product (s := s)]
  --> ⊢ ∑ i ∈ image Prod.fst s ×ˢ image Prod.snd s, (x i.1 * y i.2) ^ 2 ≤ (r * r') ^ 2
  simp only [sum_product, mul_pow, ← sum_mul_sum]
  --> ⊢ (∑ i ∈ image Prod.fst s, x i ^ 2) * ∑ j ∈ image Prod.snd s, y j ^ 2 ≤ r ^ 2 * r' ^ 2
  grw [hx.le _ (by grind), hy.le _ (by grind)]

end EuclideanLE

theorem euclideanLE_iff (s : Finset ι) (mem : ∀ i, i ∈ s ↔ P i) :
    EuclideanLE P x r ↔ √(∑ i ∈ s, x i ^ 2) ≤ r :=
  ⟨(·.sqrt_le s (by simp [mem])),
    fun le => (euclideanLE_finset (x := x) s fun _ => le_rfl).mono le (by simp +contextual [mem])⟩

end Jellium

end Jellium.Math.Approximation.ArrayNorms

section Jellium.Math.Approximation.Zonal

/-!
# Approximation by Legendre series

A function on the sphere is *zonal* if it depends only on the height `c = cos θ`. We expand it in
partial waves, with the polynomials `zonal l = √(2 l + 1) Pₗ`, which are orthonormal for the mean
over the sphere.

`HasWaves u L a T ε` describes `u` by its first `L` coefficients and two errors. The one of norm `T`
has only higher degrees, so it is orthogonal to every short series. About the other one we know only
its norm `ε`.

## Main statements

* `Strip.exists_zonalSum`: a function that is analytic for `|Im θ| < η` is within a multiple of
  `exp (-η L)` of a series with `L` terms.
* `IsHigh.norm_mean_le`: so its overlap with the higher degrees is just as small.
-/

open MeasureTheory Real Finset
open Complex (I)
open scoped Shortcuts ComplexConjugate RealInnerProductSpace

namespace Jellium.Math

/-- The Legendre polynomial with mean square one. -/
noncomputable def zonal (l : ℕ) (c : ℝ) : ℝ := √(2 * l + 1) * legendre l c

/-- A finite Legendre series. -/
noncomputable def zonalSum (L : ℕ) (a : ℕ → ℂ) (c : ℝ) : ℂ := ∑ l ∈ range L, a l * zonal l c

/-- `t` has no degrees below `L`, and norm at most `T`. -/
structure IsHigh (L : ℕ) (t : ℝ → ℂ) (T : ℝ) : Prop where
  normLe : NormLe heightMeasure t T
  perp : ∀ l < L, ∫ c, t c * zonal l c ∂heightMeasure = 0

/-- Within `ε`, `u` is the series `a` plus higher degrees of norm `T`. -/
def HasWaves (u : ℝ → ℂ) (L : ℕ) (a : ℕ → ℂ) (T ε : ℝ) : Prop :=
  ∃ t, Continuous t ∧ IsHigh L t T ∧ NormLe heightMeasure (fun c => u c - zonalSum L a c - t c) ε

/-- Along every great circle, `F` is at most `M` in a strip. -/
def IsRound (η M : ℝ) (F : Space → ℂ) : Prop :=
  ∀ a b : Dir, ⟪a.1, b⟫ = 0 → Strip η (fun _ => M) fun θ => F (cos θ • a + sin θ • b)

variable {L : ℕ} {a a' : ℕ → ℂ} {u u' t f : ℝ → ℂ} {T T' ε ε' η M : ℝ}

/-! ### Orthogonality -/

@[fun_prop]
theorem continuous_zonal (l : ℕ) : Continuous (zonal l) := by unfold zonal; /-> ⊢ Continuous fun c => √(2 * ↑l + 1) * legendre l c -/ fun_prop

@[fun_prop]
theorem continuous_zonalSum : Continuous (zonalSum L a) := by unfold zonalSum; /-> ⊢ Continuous fun c => ∑ l ∈ range L, a l * ↑(zonal l c) -/ fun_prop

theorem zonal_neg (l : ℕ) (c : ℝ) : zonal l (-c) = (-1) ^ l * zonal l c := by
  rw [zonal, zonal, mul_left_comm, legendre, legendre]
  --> ⊢ √(2 * ↑l + 1) * gegenbauer 0 l (-c) 1 = √(2 * ↑l + 1) * ((-1) ^ l * gegenbauer 0 l c 1)
  refine congrArg _ ?_
  --> ⊢ gegenbauer 0 l (-c) 1 = (-1) ^ l * gegenbauer 0 l c 1
  induction l using Nat.twoStepInduction <;> simp only [gegenbauer, *] <;> ring

theorem integrable_height (hf : Continuous f := by fun_prop) : Integrable f heightMeasure :=
  hf.integrableOn_Icc.smul_measure (by simp)

theorem integral_zonal_mul (k l : ℕ) :
    ∫ c, (zonal k c * zonal l c : ℂ) ∂heightMeasure = if k = l then 1 else 0 := by
  simp only [integral_height, ← Complex.ofReal_mul, intervalIntegral.integral_ofReal,
    zonal, mul_mul_mul_comm (√_) (legendre _ _), intervalIntegral.integral_const_mul,
    integral_legendre_mul]
  --> ⊢ ↑(√(2 * ↑k + 1) * √(2 * ↑l + 1) * if k = l then 2 / (2 * ↑l + 1) else 0) / 2 = if k = l then 1 else 0
  split_ifs with h
  --> h : k = l  ⊢ ↑(√(2 * ↑k + 1) * √(2 * ↑l + 1) * (2 / (2 * ↑l + 1))) / 2 = 1
  · rw [h, mul_self_sqrt (by positivity), mul_div_cancel₀ _ (by positivity)]; /-> ⊢ ↑2 / 2 = 1 -/ simp
  --> h : ¬k = l  ⊢ ↑(√(2 * ↑k + 1) * √(2 * ↑l + 1) * 0) / 2 = 0
  · simp

theorem normLe_of_mul_conj (hf : Continuous f) (h : ∫ c, f c * conj (f c) ∂heightMeasure = T) :
    NormLe heightMeasure f √T := by
  simp only [Complex.mul_conj', ← Complex.ofReal_pow, integral_complex_ofReal,
    Complex.ofReal_inj] at h
  --> h : ∫ (x : ℝ), ‖f x‖ ^ 2 ∂heightMeasure = T
  exact .of_sq_le hf.aestronglyMeasurable (integrable_height (f := fun c => (‖f c‖ ^ 2 : ℝ))).re
    (.of_forall fun _ => le_rfl) h.le

theorem normLe_zonal (l : ℕ) : NormLe heightMeasure (zonal l ·) 1 :=
  sqrt_one ▸ normLe_of_mul_conj (by fun_prop) (by simp [integral_zonal_mul])

theorem integral_mul_zonalSum (hf : Continuous f) :
    ∫ c, f c * zonalSum L a c ∂heightMeasure =
      ∑ l ∈ range L, a l * ∫ c, f c * zonal l c ∂heightMeasure := by
  simp only [zonalSum, mul_sum, mul_left_comm (f _), ← integral_const_mul]
  --> ⊢ ∫ (c : ℝ), ∑ x ∈ range L, a x * (f c * ↑(zonal x c)) ∂heightMeasure = ∑ x ∈ range L, ∫ (a_1 : ℝ), a x * (f a_1 * ↑(zonal x a_1)) ∂heightMeasure
  exact integral_finsetSum _ fun _ _ => integrable_height

theorem integral_zonalSum_mul {l : ℕ} (hl : l < L) :
    ∫ c, zonalSum L a c * zonal l c ∂heightMeasure = a l := by
  simp [mul_comm (zonalSum ..), integral_mul_zonalSum (f := (zonal l ·)) (by fun_prop),
    integral_zonal_mul, hl]

theorem conj_zonalSum (c : ℝ) : conj (zonalSum L a c) = zonalSum L (fun l => conj (a l)) c := by
  simp [zonalSum]

/-- Pythagoras's theorem. -/
theorem integral_sub_zonalSum_sq (hf : Continuous f)
    (h : ∀ l < L, ∫ c, f c * zonal l c ∂heightMeasure = a l) :
    ∫ c, (f c - zonalSum L a c) * conj (f c - zonalSum L a c) ∂heightMeasure =
      ((∫ c, ‖f c‖ ^ 2 ∂heightMeasure) - ∑ l ∈ range L, ‖a l‖ ^ 2 : ℝ) := by
  have key {f : ℝ → ℂ} (hf : Continuous f)
      (h : ∀ l < L, ∫ c, f c * zonal l c ∂heightMeasure = a l) :
      ∫ c, f c * conj (zonalSum L a c) ∂heightMeasure = (∑ l ∈ range L, ‖a l‖ ^ 2 : ℝ) := by
    push_cast [conj_zonalSum, integral_mul_zonalSum hf]
    --> ⊢ ∑ l ∈ range L, (starRingEnd ℂ) (a l) * ∫ (c : ℝ), f c * ↑(zonal l c) ∂heightMeasure = ∑ x ∈ range L, ↑‖a x‖ ^ 2
    exact sum_congr rfl fun l hl => by rw [h l (mem_range.1 hl), Complex.conj_mul']
  have e (x y : ℂ) : (x - y) * conj (x - y) =
      (‖x‖ ^ 2 : ℝ) + y * conj y - x * conj y - conj (x * conj y) := by
    simp only [Complex.ofReal_pow, ← Complex.mul_conj', map_sub, map_mul, Complex.conj_conj]; /-> ⊢ (x - y) * ((starRingEnd ℂ) x - (starRingEnd ℂ) y) = x * (starRingEnd ℂ) x + y * (starRingEnd ℂ) y - x * (starRingEnd ℂ) y - (starRingEnd ℂ) x * y -/ ring
  simp only [e]
  --> ⊢ ∫ (c : ℝ), ↑(‖f c‖ ^ 2) + zonalSum L a c * (starRingEnd ℂ) (zonalSum L a c) - f c * (starRingEnd ℂ) (zonalSum L a c) - (starRingEnd ℂ) (f c * (starRingEnd ℂ) (zonalSum L a c)) ∂heightMeasure = …
  rw [integral_sub, integral_sub, integral_add, integral_conj, key hf h,
    key continuous_zonalSum fun _ => integral_zonalSum_mul, integral_complex_ofReal,
    Complex.conj_ofReal, add_sub_cancel_right, Complex.ofReal_sub]
  --> ⊢ Integrable (fun a => ↑(‖f a‖ ^ 2)) heightMeasure
  all_goals exact integrable_height

/-! ### Analytic functions have short series -/

/-- `cos (k θ)` is a Legendre series in `cos θ`. -/
theorem exists_zonalSum_eq_cos {k : ℕ} (hk : k < L) :
    ∃ a, ∀ θ, zonalSum L a (cos θ) = cos (k * θ) := by
  let S (L : ℕ) := Submodule.span ℝ (legendre '' (range L : Set ℕ))
  have mem {l L} (h : l < L) : legendre l ∈ S L := Submodule.subset_span ⟨l, by simpa⟩
  -- By Legendre's recurrence, a factor `cos θ` lengthens a series by one term.
  have step (L) : S L ≤ (S (L + 1)).comap (.mulLeft ℝ (id : ℝ → ℝ)) :=
    Submodule.span_le.2 <| Set.image_subset_iff.2 fun l hl => by
      --> hk : k < L✝;  l : ℕ;  hl : l ∈ ↑(range L)
      --> ⊢ l ∈ legendre ⁻¹' ↑(Submodule.comap (LinearMap.mulLeft ℝ id) (S (L + 1)))
      change id * legendre l ∈ S (L + 1)
      replace hl := mem_range.1 hl
      --> hl : l < L
      rcases l with _ | l
      --> hl : 0 < L  ⊢ id * legendre 0 ∈ S (L + 1)
      · convert mem (l := 1) (L := L + 1) (by omega); ext; /-> x✝ : ℝ  ⊢ (id * legendre 0) x✝ = legendre 1 x✝ -/ simp [legendre, gegenbauer]
      --> hl : l + 1 < L  ⊢ id * legendre (l + 1) ∈ S (L + 1)
      convert (S (L + 1)).add_mem
        ((S _).smul_mem ((l + 2) / (2 * l + 3)) (mem (l := l + 2) (by omega)))
        ((S _).smul_mem ((l + 1) / (2 * l + 3)) (mem (l := l) (by omega)))
      --> ⊢ id * legendre (l + 1) = ((↑l + 2) / (2 * ↑l + 3)) • legendre (l + 2) + ((↑l + 1) / (2 * ↑l + 3)) • legendre l
      ext; /-> x✝ : ℝ  ⊢ (id * legendre (l + 1)) x✝ = (… + …) x✝ -/ simp [legendre, gegenbauer, field]
  -- Now follow Chebyshev's recurrence.
  obtain ⟨p, hp, e⟩ : ∃ p ∈ S L, ∀ θ, p (cos θ) = cos (k * θ) := by
    induction k using Nat.twoStepInduction generalizing L with
    | zero | one => exact ⟨_, mem hk, by simp [legendre, gegenbauer]⟩
    | more k h h' =>
      --> h : ∀ {L : ℕ}, k < L → ∃ p ∈ S L, ∀ (θ : ℝ), p (cos θ) = cos (↑k * θ)
      --> h' : ∀ {L : ℕ}, k + 1 < L → ∃ p ∈ S L, ∀ (θ : ℝ), p (cos θ) = cos (↑(k + 1) * θ);  hk : k + 2 < L
      --> ⊢ ∃ p ∈ S L, ∀ (θ : ℝ), p (cos θ) = cos (↑(k + 2) * θ)
      obtain _ | L := L; /-> hk : k + 2 < 0  ⊢ ∃ p ∈ S 0, ∀ (θ : ℝ), p (cos θ) = cos (↑(k + 2) * θ) -/ omega
      --> hk : k + 2 < L + 1  ⊢ ∃ p ∈ S (L + 1), ∀ (θ : ℝ), p (cos θ) = cos (↑(k + 2) * θ)
      obtain ⟨⟨p, hp, e⟩, p', hp', e'⟩ := And.intro (@h (L + 1) (by omega)) (@h' L (by omega))
      --> p : ℝ → ℝ;  hp : p ∈ S (L + 1);  e : ∀ (θ : ℝ), p (cos θ) = cos (↑k * θ);  p' : ℝ → ℝ;  hp' : p' ∈ S L
      --> e' : ∀ (θ : ℝ), p' (cos θ) = cos (↑(k + 1) * θ)
      refine ⟨_, (S _).sub_mem ((S _).smul_mem 2 (step L hp')) hp, fun θ => ?_⟩
      --> θ : ℝ  ⊢ (2 • (LinearMap.mulLeft ℝ id) p' - p) (cos θ) = cos (↑(k + 2) * θ)
      change 2 * (cos θ * p' _) - p _ = _
      --> ⊢ 2 * (cos θ * p' (cos θ)) - p (cos θ) = cos (↑(k + 2) * θ)
      rw [e, e', sub_eq_iff_eq_add, cos_add_cos]
      --> ⊢ 2 * (cos θ * cos (↑(k + 1) * θ)) = 2 * cos ((↑(k + 2) * θ + ↑k * θ) / 2) * cos ((↑(k + 2) * θ - ↑k * θ) / 2)
      push_cast
      --> ⊢ 2 * (cos θ * cos ((↑k + 1) * θ)) = 2 * cos (((↑k + 2) * θ + ↑k * θ) / 2) * cos (((↑k + 2) * θ - ↑k * θ) / 2)
      ring_nf
  obtain ⟨a, rfl⟩ := (Submodule.mem_span_image_finset_iff_exists_fun' ℝ).1 hp
  --> a : ℕ → ℝ;  hp : ∑ i ∈ range L, a i • legendre i ∈ S L
  --> e : ∀ (θ : ℝ), (∑ i ∈ range L, a i • legendre i) (cos θ) = cos (↑k * θ)
  refine ⟨fun l => (a l / √(2 * l + 1) : ℝ), fun θ => ?_⟩
  --> θ : ℝ  ⊢ zonalSum L (fun l => ↑(a l / √(2 * ↑l + 1))) (cos θ) = ↑(cos (↑k * θ))
  rw [← e, Finset.sum_apply, Complex.ofReal_sum]
  --> ⊢ zonalSum L (fun l => ↑(a l / √(2 * ↑l + 1))) (cos θ) = ∑ i ∈ range L, ↑((a i • legendre i) (cos θ))
  exact sum_congr rfl fun l _ => by
    --> l : ℕ;  x✝ : l ∈ range L
    --> ⊢ (fun l => ↑(a l / √(2 * ↑l + 1))) l * ↑(zonal l (cos θ)) = ↑((a l • legendre l) (cos θ))
    rw [← Complex.ofReal_mul, zonal, ← mul_assoc, div_mul_cancel₀ _ (by positivity)]; /-> ⊢ ↑(a l * legendre l (cos θ)) = ↑((a l • legendre l) (cos θ)) -/ rfl

/-- **Bernstein's theorem.** An even periodic function, which is at most `M` for `|Im θ| < η`, is
exponentially close to a polynomial in `cos θ` of a degree below `L`. -/
theorem Strip.exists_zonalSum (h : Strip η (fun _ => M) f)
    (hp : f.Periodic (2 * π)) (he : ∀ θ, f (-θ) = f θ) (hL : 0 < L) :
    ∃ a, ∀ θ, ‖f θ - zonalSum L a (cos θ)‖ ≤ 2 * M * geomTail η L := by
  have : Fact (0 < 2 * π) := ⟨two_pi_pos⟩
  obtain ⟨F, hF⟩ : ∃ F : C(AddCircle (2 * π), ℂ), ∀ θ : ℝ, F θ = f θ :=
    ⟨⟨hp.lift, continuous_coinduced_dom.2 h.continuous⟩, fun _ => rfl⟩
  have n₁ (n) (x : AddCircle (2 * π)) : ‖fourier n x‖ = 1 := Circle.norm_coe _
  have wave (n) (θ : ℝ) : fourier n (θ : AddCircle (2 * π)) = .exp (n * θ * I) := by
    rw [fourier_coe_apply]; push_cast; /-> ⊢ Complex.exp (2 * ↑π * I * ↑n * ↑θ / (2 * ↑π)) = Complex.exp (↑n * ↑θ * I) -/ field_simp
  -- The Fourier coefficients decay exponentially.
  have hc (n : ℤ) : ‖fourierCoeff F n‖ ≤ M * exp (-(η * |(n : ℝ)|)) := by
    refine ((Strip.average (μ := AddCircle.haarAddCircle)
      (F := fun (x : AddCircle (2 * π)) t => fourier (-n) x * F (x + t)) (fun x => ?_)
      (fun _ => by fun_prop) continuous_const).congr fun t => ?_).amplitude_le
    --> x : AddCircle (2 * π)  ⊢ Strip η (fun x => M) fun t => (fourier (-n)) x * F (x + ↑t)
    · obtain ⟨x, rfl⟩ := QuotientAddGroup.mk_surjective x
      --> x : ℝ  ⊢ Strip η (fun x => M) fun t => (fourier (-n)) ↑x * F (↑x + ↑t)
      simpa only [← AddCircle.coe_add, hF, one_mul] using (h.comp_add x).const_mul (n₁ (-n) x).le
    --> t : ℝ
    --> ⊢ ∫ (x : AddCircle (2 * π)), (fourier (-n)) x * F (x + ↑t) ∂AddCircle.haarAddCircle = Complex.exp (↑↑n * ↑t * I) * fourierCoeff (⇑F) n
    rw [fourierCoeff, ← integral_const_mul, eq_comm,
      ← integral_add_right_eq_self _ (t : AddCircle (2 * π))]
    --> ⊢ ∫ (x : ℝ ⧸ AddSubgroup.zmultiples (2 * π)), Complex.exp (↑↑n * ↑t * I) * (fourier (-n)) (x + ↑t) • F (x + ↑t) ∂AddCircle.haarAddCircle = …
    refine integral_congr_ae (.of_forall (QuotientAddGroup.forall_mk.2 fun x => ?_))
    --> x : ℝ  ⊢ (fun x => …) ↑x = (fun x => (fourier (-n)) x * F (x + ↑t)) ↑x
    simp only [← AddCircle.coe_add, wave, smul_eq_mul, ← mul_assoc, ← Complex.exp_add]
    --> ⊢ Complex.exp (↑↑n * ↑t * I + ↑(-n) * ↑(x + t) * I) * F ↑(x + t) = Complex.exp (↑(-n) * ↑x * I) * F ↑(x + t)
    push_cast
    --> ⊢ Complex.exp (↑n * ↑t * I + -↑n * (↑x + ↑t) * I) * F ↑(x + t) = Complex.exp (-↑n * ↑x * I) * F ↑(x + t)
    ring_nf
  -- Keep the first `L` cosines, each of which is a sum of the first `L` Legendre polynomials.
  choose! b hb using @exists_zonalSum_eq_cos L
  --> b : {k : ℕ} → ℕ → ℂ;  hb : ∀ {k : ℕ}, k < L → ∀ (θ : ℝ), zonalSum L b (cos θ) = ↑(cos (↑k * θ))
  refine ⟨fun l => ∑ k ∈ range L, (fourierCoeff F k + fourierCoeff F (-k)) * @b k l -
    fourierCoeff F 0 * @b 0 l, fun θ => ?_⟩
  --> θ : ℝ
  --> ⊢ ‖f θ - zonalSum L (fun l => ∑ k ∈ range L, (fourierCoeff ⇑F ↑k + fourierCoeff (⇑F) (-↑k)) * b l - fourierCoeff (⇑F) 0 * b l) (cos θ)‖ ≤ 2 * M * geomTail η L
  have hs (θ : ℝ) :=
    has_pointwise_sum_fourier_series_of_summable (norm_tsum_int_sub_le h.pos hc 0).1 θ
  --> hs : ∀ (θ : ℝ), HasSum (fun i => fourierCoeff (⇑F) i • (fourier i) ↑θ) (F ↑θ)
  have key := (norm_tsum_int_sub_le (u := fun n => fourierCoeff F n * cos (n * θ)) h.pos
    (fun n => (norm_mul_le_of_le (hc n) ((Complex.norm_real _).trans_le (abs_cos_le_one _))).trans
      (mul_one _).le) L).2
  --> key : ‖∑' (n : ℤ), fourierCoeff (⇑F) n * ↑(cos (↑n * θ)) + fourierCoeff (⇑F) 0 * ↑(cos (↑0 * θ)) - ∑ n ∈ range L, (fourierCoeff ⇑F ↑n * ↑(cos (↑↑n * θ)) + fourierCoeff (⇑F) (-↑n) * ↑(cos (↑(-↑n) * θ)))‖ ≤ 2 * M * geomTail η L
  rw [((((hs θ).add (hs (-θ))).div_const 2).congr_fun fun n => by
      --> n : ℤ
      --> ⊢ fourierCoeff (⇑F) n * ↑(cos (↑n * θ)) = (fourierCoeff (⇑F) n • (fourier n) ↑θ + fourierCoeff (⇑F) n • (fourier n) ↑(-θ)) / 2
      simp only [wave]
      --> ⊢ … = (fourierCoeff (⇑F) n • Complex.exp (↑n * ↑θ * I) + fourierCoeff (⇑F) n • Complex.exp (↑n * ↑(-θ) * I)) / 2
      push_cast [Complex.cos, smul_eq_mul]
      --> ⊢ fourierCoeff (⇑F) n * ((Complex.exp (↑n * ↑θ * I) + Complex.exp (-(↑n * ↑θ) * I)) / 2) = (fourierCoeff (⇑F) n * Complex.exp (↑n * ↑θ * I) + fourierCoeff (⇑F) n * Complex.exp (↑n * -↑θ * I)) / 2
      ring_nf).tsum_eq,
    hF, hF, he, add_self_div_two] at key
  --> key : ‖f θ + … - …‖ ≤ 2 * M * geomTail η L
  refine (congrArg norm ?_).trans_le key
  --> ⊢ … = f θ + fourierCoeff (⇑F) 0 * ↑(cos (↑0 * θ)) - ∑ n ∈ range L, (fourierCoeff ⇑F ↑n * ↑(cos (↑↑n * θ)) + fourierCoeff (⇑F) (-↑n) * ↑(cos (↑(-↑n) * θ)))
  simp only [zonalSum, sub_mul, sum_sub_distrib, sum_mul, mul_assoc] at hb ⊢
  --> hb : ∀ {k : ℕ}, k < L → ∀ (θ : ℝ), ∑ l ∈ range L, b l * ↑(zonal l (cos θ)) = ↑(cos (↑k * θ))
  --> ⊢ f θ - (∑ x ∈ range L, ∑ x_1 ∈ range L, (fourierCoeff ⇑F ↑x_1 + fourierCoeff (⇑F) (-↑x_1)) * (b x * ↑(zonal x (cos θ))) - ∑ x ∈ range L, fourierCoeff (⇑F) 0 * (b x * ↑(zonal x (cos θ)))) = …
  rw [sum_comm, ← mul_sum, hb hL, sub_sub_eq_add_sub, Nat.cast_zero, Int.cast_zero]
  --> ⊢ f θ + fourierCoeff (⇑F) 0 * ↑(cos (0 * θ)) - ∑ y ∈ range L, ∑ x ∈ range L, (fourierCoeff ⇑F ↑y + fourierCoeff (⇑F) (-↑y)) * (b x * ↑(zonal x (cos θ))) = f θ + fourierCoeff (⇑F) 0 * ↑(cos (0 * θ)) - …
  exact congrArg _ (sum_congr rfl fun k hk => by simp [← mul_sum, hb (mem_range.1 hk)]; /-> k : ℕ;  hk : k ∈ range L  ⊢ (fourierCoeff ⇑F ↑k + fourierCoeff (⇑F) (-↑k)) * Complex.cos (↑k * ↑θ) = fourierCoeff ⇑F ↑k * Complex.cos (↑k * ↑θ) + fourierCoeff (⇑F) (-↑k) * Complex.cos (↑k * ↑θ) -/ ring)

/-- A function that is analytic on the sphere has almost no high degrees. -/
theorem IsHigh.norm_mean_le {F : Space → ℂ} {C : ℝ} (h : IsHigh L t T) (ht : Continuous t)
    (hL : 0 < L) (hm : Measurable F) (hC : ∀ n, ‖F n‖ ≤ C) (hF : IsRound η M F) (ω : Dir) :
    ‖∫ n, t ⟪ω.1, n⟫ * F n ∂𝕊‖ ≤ T * (2 * M * geomTail η L) := by
  obtain ⟨U, hU⟩ : ∃ U : Space ≃ₗᵢ[ℝ] Space, U Dir.up = ω := ⟨_, Submodule.reflection_sub (by simp)⟩
  have hin (c φ) : ⟪ω.1, U (direction c φ)⟫ = c := by rw [← hU, U.inner_map_map, inner_up_direction]
  have hs (φ) := hF ω ⟨U (direction 0 φ), by simp [norm_direction]⟩ (hin 0 φ)
  -- The mean of `F` over the azimuth about `ω` is even and analytic in the polar angle.
  --> hs : ∀ (φ : ℝ), Strip η (fun x => M) fun θ => F (cos θ • ↑ω + sin θ • ↑⟨U (direction 0 φ), ⋯⟩)
  let g (θ φ : ℝ) := F (cos θ • ω + sin θ • U (direction 0 φ)) / (2 * π)
  have hg : Strip η (fun _ => M) fun θ => ∫ φ in -π..π, g θ φ := by
    simp only [intervalIntegral.integral_of_le (neg_le_self pi_pos.le)]
    --> ⊢ Strip η (fun x => M) fun θ => ∫ (φ : ℝ) in Set.Ioc (-π) π, g θ φ ∂volume
    exact .integral (hs 0).pos (fun φ => (hs φ).mul (.const (hs 0).pos le_rfl))
      (fun _ => (hm.comp (Continuous.measurable (by fun_prop))).div_const _) fun _ _ =>
        ⟨_, integrable_const (M * ‖(2 * π : ℂ)⁻¹‖), .of_forall fun _ => le_rfl,
          le_of_eq (by simp [pi_pos.le, abs_of_pos pi_pos]; field_simp; /-> x✝¹ : ℂ;  x✝ : |x✝¹.im| < η  ⊢ (1 + 1) * M = M * 2 -/ ring)⟩
  --> hg : Strip η (fun x => M) fun θ => ∫ (φ : ℝ) in -π..π, g θ φ
  have flip (θ φ) : g θ (φ + π) = g (-θ) φ := by
    have : direction 0 (φ + π) = -direction 0 φ := by ext i; /-> i : Fin 3  ⊢ (direction 0 (φ + π)).ofLp i = (-direction 0 φ).ofLp i -/ fin_cases i <;> simp [direction]
    simp only [g, this, map_neg, cos_neg, sin_neg, smul_neg, neg_smul]
  -- So it is close to a short Legendre series, to which `t` is orthogonal.
  obtain ⟨a, ha⟩ := hg.exists_zonalSum (by simp [g]) (fun θ => by
    --> θ : ℝ  ⊢ ∫ (φ : ℝ) in -π..π, g (-θ) φ = ∫ (φ : ℝ) in -π..π, g θ φ
    simp only [← flip, intervalIntegral.integral_comp_add_right (g θ)]
    --> ⊢ ∫ (x : ℝ) in -π + π..π + π, g θ x = ∫ (x : ℝ) in -π..π, g θ x
    convert Function.Periodic.intervalIntegral_add_eq (f := g θ) (T := π + π)
      (fun φ => by rw [← add_assoc, flip, flip, neg_neg]) 0 (-π) using 2 <;> ring) hL
  --> a : ℕ → ℂ
  --> ha : ∀ (θ : ℝ), ‖(∫ (φ : ℝ) in -π..π, g θ φ) - zonalSum L a (cos θ)‖ ≤ 2 * M * geomTail η L
  obtain ⟨D, hD⟩ :=
    isCompact_univ.exists_bound_of_continuousOn (f := fun n : Dir => t ⟪ω.1, U n⟫) (by fun_prop)
  --> D : ℝ;  hD : ∀ x ∈ Set.univ, ‖t ⟪↑ω, U ↑x⟫‖ ≤ D
  refine (congrArg norm ?_).trans_le (h.normLe.norm_mean_le (.of_forall fun c => ha (arccos c)))
  --> ⊢ ∫ (n : Dir), t ⟪↑ω, ↑n⟫ * F ↑n ∂𝕊 = ∫ (x : ℝ), t x * ((∫ (φ : ℝ) in -π..π, g (arccos x) φ) - zonalSum L a (cos (arccos x))) ∂heightMeasure
  rw [← integral_dir_comp U fun n => t ⟪ω.1, n⟫ * F n,
    integral_dir_eq (f := fun n => t ⟪ω.1, U n⟫ * F (U n))
      (.mul (Continuous.measurable (by fun_prop)) (hm.comp U.continuous.measurable))
      fun n => norm_mul_le_of_le (hD n trivial) (hC _)]
  --> ⊢ ∫ (c : ℝ), (∫ (φ : ℝ) in -π..π, t ⟪↑ω, U (direction c φ)⟫ * F (U (direction c φ))) / (2 * ↑π) ∂heightMeasure = …
  have e := integral_sub (integrable_height (ht.fun_mul (hg.continuous.comp' continuous_arccos)))
    (integrable_height (ht.fun_mul (continuous_zonalSum (L := L) (a := a))))
  --> e : ∫ (a_1 : ℝ), (t a_1 * ∫ (φ : ℝ) in -π..π, g (arccos a_1) φ) - t a_1 * zonalSum L a a_1 ∂heightMeasure = ∫ (a : ℝ), t a * ∫ (φ : ℝ) in -π..π, g (arccos a) φ ∂heightMeasure - ∫ (a_1 : ℝ), t a_1 * zonalSum L a a_1 ∂heightMeasure
  rw [integral_mul_zonalSum ht, sum_eq_zero fun l hl => by rw [h.perp l (mem_range.1 hl), mul_zero],
    sub_zero] at e
  --> e : ∫ (a_1 : ℝ), (t a_1 * ∫ (φ : ℝ) in -π..π, g (arccos a_1) φ) - t a_1 * zonalSum L a a_1 ∂heightMeasure = ∫ (a : ℝ), t a * ∫ (φ : ℝ) in -π..π, g (arccos a) φ ∂heightMeasure
  refine (integral_congr_ae (ae_height.mono fun c hc => ?_)).trans
    (e.symm.trans (integral_congr_ae (ae_height.mono fun c hc => ?_)))
  --> c : ℝ;  hc : c ∈ Set.Icc (-1) 1  ⊢ … = t c * ∫ (φ : ℝ) in -π..π, g (arccos c) φ
  · have (φ : ℝ) : c • Dir.up.1 + √(1 - c ^ 2) • direction 0 φ = direction c φ := by
      ext i; /-> i : Fin 3  ⊢ (c • ↑Dir.up + √(1 - c ^ 2) • direction 0 φ).ofLp i = (direction c φ).ofLp i -/ fin_cases i <;> simp [direction, Dir.up]
    simp only [hin, intervalIntegral.integral_const_mul]
    --> ⊢ (t c * ∫ (x : ℝ) in -π..π, F (U (direction c x))) / (2 * ↑π) = t c * ∫ (φ : ℝ) in -π..π, g (arccos c) φ
    simp only [g, cos_arccos hc.1 hc.2, sin_arccos, ← hU, ← U.map_smul, ← U.map_add, this,
      intervalIntegral.integral_div, mul_div_assoc]
  --> c : ℝ;  hc : c ∈ Set.Icc (-1) 1
  --> ⊢ (fun a_1 => (t a_1 * ∫ (φ : ℝ) in -π..π, g (arccos a_1) φ) - t a_1 * zonalSum L a a_1) c = (fun x => …) c
  · simp only [cos_arccos hc.1 hc.2, mul_sub]

namespace HasWaves

/-! ### Series with errors -/

theorem of_normLe (h : NormLe heightMeasure (fun c => u c - zonalSum L a c) ε) :
    HasWaves u L a 0 ε :=
  ⟨_, continuous_const, ⟨.zero, by simp⟩, by simpa⟩

/-- By Pythagoras' theorem, the first coefficients determine the norm of the rest. -/
theorem of_coeff (hu : Continuous u) (h : ∀ l < L, ∫ c, u c * zonal l c ∂heightMeasure = a l) :
    HasWaves u L a √((∫ c, ‖u c‖ ^ 2 ∂heightMeasure) - ∑ l ∈ range L, ‖a l‖ ^ 2) 0 :=
  have hc := hu.fun_sub (continuous_zonalSum (L := L) (a := a))
  ⟨_, hc, ⟨normLe_of_mul_conj hc (integral_sub_zonalSum_sq hu h), fun l hl => by
      --> ⊢ ∫ (c : ℝ), (u c - zonalSum L a c) * ↑(zonal l c) ∂heightMeasure = 0
      simp only [sub_mul]
      --> ⊢ ∫ (c : ℝ), u c * ↑(zonal l c) - zonalSum L a c * ↑(zonal l c) ∂heightMeasure = 0
      rw [integral_sub, h l hl, integral_zonalSum_mul hl, sub_self] <;> exact integrable_height⟩,
    by simpa using .zero⟩

variable (h : HasWaves u L a T ε)
include h

theorem mono (hu : ∀ c ∈ Set.Icc (-1) 1, u c = u' c) (ha : ∀ l < L, a l = a' l) (hT : T ≤ T')
    (hε : ε ≤ ε') : HasWaves u' L a' T' ε' :=
  h.imp fun t ⟨c, p, n⟩ =>
    have e : (fun c => u c - zonalSum L a c - t c) =ᵐ[heightMeasure]
        fun c => u' c - zonalSum L a' c - t c := ae_height.mono fun c hc => by
      --> ⊢ (fun c => u c - zonalSum L a c - t c) c = (fun c => u' c - zonalSum L a' c - t c) c
      simp [hu c hc, zonalSum,
        sum_congr rfl fun l hl => congrArg (· * (zonal l c : ℂ)) (ha l (mem_range.1 hl))]
    ⟨c, ⟨p.normLe.mono hT, p.perp⟩, n.memLp.ae_eq e,
      (sqrt_le_sqrt (integral_congr_ae (e.fun_comp (‖·‖ ^ 2))).ge).trans (n.le.trans hε)⟩

theorem add (h' : HasWaves u' L a' T' ε') :
    HasWaves (fun c => u c + u' c) L (fun l => a l + a' l) (T + T') (ε + ε') :=
  have ⟨⟨_, c, p, n⟩, _, c', p', n'⟩ := And.intro h h'
  ⟨_, c.fun_add c', ⟨p.normLe.add p'.normLe, fun l hl => by
      --> ⊢ ∫ (c : ℝ), (w✝¹ c + w✝ c) * ↑(zonal l c) ∂heightMeasure = 0
      simp only [add_mul]
      --> ⊢ ∫ (c : ℝ), w✝¹ c * ↑(zonal l c) + w✝ c * ↑(zonal l c) ∂heightMeasure = 0
      rw [integral_add, p.perp l hl, p'.perp l hl, add_zero] <;> exact integrable_height⟩,
    (n.add n').congr fun _ => by simp only [zonalSum, add_mul, sum_add_distrib]; /-> ⊢ u x✝ - ∑ l ∈ range L, a l * ↑(zonal l x✝) - w✝¹ x✝ + (u' x✝ - ∑ l ∈ range L, a' l * ↑(zonal l x✝) - w✝ x✝) = u x✝ + u' x✝ - (∑ l ∈ range L, a l * ↑(zonal l x✝) + ∑ l ∈ range L, a' l * ↑(zonal l x✝)) - (w✝¹ x✝ + w✝ x✝) -/ ring⟩

theorem const_mul {z : ℂ} (hz : ‖z‖ ≤ M) : HasWaves (z * u ·) L (z * a ·) (M * T) (M * ε) :=
  have ⟨_, c, p, n⟩ := h
  ⟨_, c.const_mul z, ⟨p.normLe.const_mul hz,
      fun l hl => by simp only [mul_assoc, integral_const_mul, p.perp l hl, mul_zero]⟩,
    (n.const_mul hz).congr fun _ => by simp only [zonalSum, mul_sub, mul_sum, mul_assoc]⟩

theorem re : HasWaves (fun c => (u c).re) L (fun l => (a l).re) T ε := by
  have ⟨_, c, p, n⟩ := h
  --> c : Continuous w✝;  p : IsHigh L w✝ T
  --> n : NormLe heightMeasure (fun c => u c - zonalSum L a c - w✝ c) ε
  refine ((h.add (u' := fun c => conj (u c)) (a' := fun l => conj (a l))
    ⟨_, c.star, ⟨p.normLe.conjugate, fun l hl => ?_⟩,
      n.conjugate.congr (by simp [conj_zonalSum])⟩).const_mul (z := 2⁻¹) le_rfl).mono ?_ ?_ ?_ ?_
  --> l : ℕ;  hl : l < L  ⊢ ∫ (c : ℝ), star (w✝ c) * ↑(zonal l c) ∂heightMeasure = 0
  · simpa [← integral_conj] using congrArg conj (p.perp l hl)
  --> ⊢ ∀ c ∈ Set.Icc (-1) 1, 2⁻¹ * (u c + (starRingEnd ℂ) (u c)) = ↑(u c).re
  all_goals simp [Complex.add_conj, ← two_mul]

theorem comp_neg : HasWaves (fun c => u (-c)) L (fun l => (-1) ^ l * a l) T ε :=
  have ⟨t, c, p, n⟩ := h
  have e (f : ℝ → ℂ) : ∫ c, f (-c) ∂heightMeasure = ∫ c, f c ∂heightMeasure := by
    simp [integral_height]
  have m := measurePreserving_of_integral measurable_neg fun f _ => e f
  ⟨_, c.comp' continuous_neg, ⟨p.normLe.comp m, fun l hl => by
      --> ⊢ ∫ (c : ℝ), t (-c) * ↑(zonal l c) ∂heightMeasure = 0
      rw [← e]; /-> ⊢ ∫ (c : ℝ), t (- -c) * ↑(zonal l (-c)) ∂heightMeasure = 0 -/ simp [zonal_neg, mul_left_comm (t _), integral_const_mul, p.perp l hl]⟩,
    (n.comp m).congr (by simp [zonalSum, zonal_neg, mul_left_comm (a _), mul_assoc])⟩

omit h in
theorem sum {N : ℕ} {u : ℕ → ℝ → ℂ} {a : ℕ → ℕ → ℂ} {T ε : ℕ → ℝ}
    (h : ∀ i, HasWaves (u i) L (a i) (T i) (ε i)) :
    HasWaves (fun c => ∑ i ∈ range N, u i c) L
      (fun l => ∑ i ∈ range N, a i l) (∑ i ∈ range N, T i) (∑ i ∈ range N, ε i) := by
  induction N with
  --> ⊢ HasWaves (fun c => ∑ i ∈ range 0, u i c) L (fun l => ∑ i ∈ range 0, a i l) (∑ i ∈ range 0, T i) (∑ i ∈ range 0, ε i)
  | zero => exact of_normLe (by simpa [zonalSum] using .zero)
  --> ih : HasWaves (fun c => ∑ i ∈ range N, u i c) L (fun l => ∑ i ∈ range N, a i l) (∑ i ∈ range N, T i) (∑ i ∈ range N, ε i)
  --> ⊢ HasWaves (fun c => ∑ i ∈ range (N + 1), u i c) L (fun l => ∑ i ∈ range (N + 1), a i l) (∑ i ∈ range (N + 1), T i) (∑ i ∈ range (N + 1), ε i)
  | succ N ih => simpa only [sum_range_succ] using ih.add (h N)

theorem perturb (hu : Continuous fun c => u' c - u c)
    (e : ∀ c ∈ Set.Icc (-1) 1, ‖u' c - u c‖ ≤ ε') : HasWaves u' L a T (ε + ε') :=
  h.imp fun _ ⟨c, p, n⟩ =>
    ⟨c, p, (n.add (.of_bound hu.aestronglyMeasurable (ae_height.mono e))).congr fun _ => by ring⟩

/-- Degrees can be moved from the series to the remainder. -/
theorem truncate {K : ℕ} (hK : K ≤ L) :
    HasWaves u K a √((∑ l ∈ range L, if l < K then 0 else ‖a l‖ ^ 2) + T ^ 2) ε := by
  obtain ⟨t, c, p, n⟩ := h
  --> t : ℝ → ℂ;  c : Continuous t;  p : IsHigh L t T
  --> n : NormLe heightMeasure (fun c => u c - zonalSum L a c - t c) ε
  let b (l) := if l < K then 0 else a l
  have hc := c.fun_add (continuous_zonalSum (L := L) (a := b))
  --> hc : Continuous fun i => t i + zonalSum L b i
  have hb (l) (hl : l < L) : ∫ c, (t c + zonalSum L b c) * zonal l c ∂heightMeasure = b l := by
    simp only [add_mul]
    --> ⊢ ∫ (c : ℝ), t c * ↑(zonal l c) + zonalSum L b c * ↑(zonal l c) ∂heightMeasure = b l
    rw [integral_add, p.perp l hl, integral_zonalSum_mul hl, zero_add] <;> exact integrable_height
  -- The dropped degrees are orthogonal to the old remainder, so their squared norms add.
  have e := integral_sub_zonalSum_sq hc hb
  --> e : ∫ (c : ℝ), (t c + zonalSum L b c - zonalSum L b c) * (starRingEnd ℂ) (t c + zonalSum L b c - zonalSum L b c) ∂heightMeasure = ↑(∫ (c : ℝ), ‖t c + zonalSum L b c‖ ^ 2 ∂heightMeasure - ∑ l ∈ range L, ‖b l‖ ^ 2)
  simp only [add_sub_cancel_right, Complex.mul_conj', ← Complex.ofReal_pow, integral_complex_ofReal,
    Complex.ofReal_inj] at e
  --> e : ∫ (x : ℝ), ‖t x‖ ^ 2 ∂heightMeasure = … - ∑ l ∈ range L, ‖b l‖ ^ 2
  refine ⟨_, hc,
    ⟨⟨(p.normLe.add (.sum fun l _ => (normLe_zonal l).const_mul le_rfl)).memLp, sqrt_le_sqrt ?_⟩,
      fun l hl => (hb l (hl.trans_le hK)).trans (ite_eq_left hl)⟩,
    n.congr fun c => ?_⟩
  --> ⊢ ∫ (x : ℝ), ‖t x + zonalSum L b x‖ ^ 2 ∂heightMeasure ≤ (∑ l ∈ range L, if l < K then 0 else ‖a l‖ ^ 2) + T ^ 2
  · simpa [e, b, apply_ite, add_comm] using p.normLe.integral_le
  --> c : ℝ  ⊢ u c - zonalSum L a c - t c = u c - zonalSum K a c - (t c + zonalSum L b c)
  · obtain ⟨L, rfl⟩ := exists_add_of_le hK
    --> hK : K ≤ K + L;  p : IsHigh (K + L) t T
    --> n : NormLe heightMeasure (fun c => u c - zonalSum (K + L) a c - t c) ε
    --> hc : Continuous fun i => t i + zonalSum (K + L) b i
    --> hb : ∀ l < K + L, ∫ (c : ℝ), (t c + zonalSum (K + L) b c) * ↑(zonal l c) ∂heightMeasure = b l
    --> e : ∫ (x : ℝ), ‖t x‖ ^ 2 ∂heightMeasure = ∫ (c : ℝ), ‖t c + zonalSum (K + L) b c‖ ^ 2 ∂heightMeasure - ∑ l ∈ range (K + L), ‖b l‖ ^ 2
    --> ⊢ u c - zonalSum (K + L) a c - t c = u c - zonalSum K a c - (t c + zonalSum (K + L) b c)
    simp +contextual [zonalSum, sum_range_add, b, sum_ite_of_true]
    --> ⊢ u c - (∑ l ∈ range K, a l * ↑(zonal l c) + ∑ x ∈ range L, a (K + x) * ↑(zonal (K + x) c)) - t c = u c - ∑ l ∈ range K, a l * ↑(zonal l c) - (t c + ∑ x ∈ range L, a (K + x) * ↑(zonal (K + x) c))
    ring

theorem normLe : NormLe heightMeasure u (√(∑ l ∈ range L, ‖a l‖ ^ 2 + T ^ 2) + ε) :=
  have ⟨_, _, p, n⟩ := h.truncate L.zero_le
  (p.normLe.add n).congr (by simp [zonalSum])

theorem normLe_sum {K : ℕ} (hK : K ≤ L) :
    NormLe heightMeasure (zonalSum K a) (√(∑ l ∈ range L, ‖a l‖ ^ 2 + T ^ 2) + ε) :=
  (of_normLe (L := K) (a := a) (ε := 0) (by simpa using .zero)).normLe.mono
    (add_le_add (sqrt_le_sqrt
      (add_le_add (sum_le_sum_of_subset_of_nonneg (range_mono hK) fun _ _ _ => sq_nonneg _)
        (by simp [sq_nonneg]))) h.choose_spec.2.2.nonneg)

end HasWaves

end Jellium.Math

end Jellium.Math.Approximation.Zonal

section Jellium.Math.Approximation.PartialWaves

/-!
# Partial waves, up to a small mean square

An axial function on the sphere is a function of one cosine. If it is analytic in the angle, then it
is close to a polynomial, and so its samples at the nodes of Gauss's rule give its partial waves.

`heightMeasure` is the uniform probability for the cosine, `zonal l` is Legendre's polynomial with
the mean square 1, and `zonalSum L a` is the series of the first `L` of those. We give the rules for
computing with `NearSeries`, and then the main statement, `nearSeries_of_samples`.
-/

open MeasureTheory Real Finset
open scoped Shortcuts ComplexConjugate

namespace Jellium.Math

/-- The root mean square of `f`, less its first `L` partial waves `a`, is at most `ε`. -/
def NearSeries (f : ℝ → ℂ) (L : ℕ) (a : ℕ → ℂ) (ε : ℝ) : Prop :=
  NormLe heightMeasure (fun c => f c - zonalSum L a c) ε

variable {f g : ℝ → ℂ} {L K : ℕ} {a b : ℕ → ℂ} {ε δ M : ℝ}

/-- Parseval's formula. -/
theorem normLe_zonalSum (L : ℕ) (a : ℕ → ℂ) :
    NormLe heightMeasure (zonalSum L a) √(∑ l ∈ range L, ‖a l‖ ^ 2) := by
  simpa using (HasWaves.of_normLe (u := zonalSum L a) (a := a) (L := L) (ε := 0)
    (by simpa using .zero)).normLe

theorem normLe_zonalSum_of_le {e : ℕ → ℝ} (h : ∀ l < L, ‖a l‖ ≤ e l) :
    NormLe heightMeasure (zonalSum L a) (∑ l ∈ range L, e l) :=
  .sum fun l hl => mul_one (e l) ▸ (normLe_zonal l).const_mul (h l (mem_range.1 hl))

theorem zonalSum_sub (c : ℝ) :
    zonalSum L (fun l => a l - b l) c = zonalSum L a c - zonalSum L b c := by
  simp only [zonalSum, sub_mul, sum_sub_distrib]

namespace NearSeries

theorem of_le (hf : Continuous f) (h : ∀ c ∈ Set.Icc (-1) 1, ‖f c - zonalSum L a c‖ ≤ ε) :
    NearSeries f L a ε :=
  .of_bound (hf.fun_sub continuous_zonalSum).aestronglyMeasurable (ae_height.mono h)

variable (h : NearSeries f L a ε)
include h

theorem of_eq (hf : ∀ c ∈ Set.Icc (-1) 1, f c = g c) (ha : ∀ l < L, a l = b l) (hε : ε ≤ δ) :
    NearSeries g L b δ := by
  have e : (fun c => f c - zonalSum L a c) =ᵐ[heightMeasure] fun c => g c - zonalSum L b c :=
    ae_height.mono fun c hc =>
      congrArg₂ (· - ·) (hf c hc) (sum_congr rfl fun l hl => by rw [ha l (mem_range.1 hl)])
  exact ⟨h.memLp.ae_eq e,
    (congrArg _ (integral_congr_ae (e.fun_comp (‖·‖ ^ 2)))).ge.trans (h.le.trans hε)⟩

theorem add (h' : NearSeries g L b δ) :
    NearSeries (fun c => f c + g c) L (fun l => a l + b l) (ε + δ) :=
  (NormLe.add h h').congr fun c => by simp only [zonalSum, add_mul, sum_add_distrib]; /-> ⊢ f c - ∑ l ∈ range L, a l * ↑(zonal l c) + (g c - ∑ l ∈ range L, b l * ↑(zonal l c)) = f c + g c - (∑ l ∈ range L, a l * ↑(zonal l c) + ∑ l ∈ range L, b l * ↑(zonal l c)) -/ ring

theorem const_mul {z : ℂ} (hz : ‖z‖ ≤ M) : NearSeries (z * f ·) L (z * a ·) (M * ε) :=
  (NormLe.const_mul h hz).congr fun c => by simp only [zonalSum, mul_sub, mul_sum, mul_assoc]

theorem re : NearSeries (fun c => (f c).re) L (fun l => (a l).re) ε :=
  (((NormLe.add h (NormLe.conjugate h)).const_mul (c := 2⁻¹) le_rfl).mono (by simp; linarith)).congr
    fun c => by simp [-map_sub, Complex.add_conj, zonalSum]

/-- We may change the function a little. -/
theorem perturb (h' : NormLe heightMeasure (fun c => g c - f c) δ) : NearSeries g L a (ε + δ) :=
  (NormLe.add h h').congr fun _ => by ring

/-- We may change the coefficients a little. -/
theorem round {e : ℕ → ℝ} (h' : ∀ l < L, ‖b l - a l‖ ≤ e l) :
    NearSeries f L b (ε + ∑ l ∈ range L, e l) :=
  (NormLe.sub h (normLe_zonalSum_of_le h')).congr fun _ => by rw [zonalSum_sub]; /-> ⊢ f x✝ - zonalSum L a x✝ - (zonalSum L b x✝ - zonalSum L a x✝) = f x✝ - zonalSum L b x✝ -/ ring

/-- We may drop some degrees, or add some that vanish. -/
theorem resize (h₀ : ∀ l ≥ L, a l = 0) (K : ℕ) :
    NearSeries f K a (ε + √(∑ l ∈ range L, if l < K then 0 else ‖a l‖ ^ 2)) := by
  have kept (c) : zonalSum L (fun l => if l < K then a l else 0) c = zonalSum K a c := by
    simp only [zonalSum, ite_mul, zero_mul, ← sum_filter]
    --> ⊢ ∑ a_1 ∈ range L with a_1 < K, a a_1 * ↑(zonal a_1 c) = ∑ a_1 ∈ range K, a a_1 * ↑(zonal a_1 c)
    exact sum_subset (by grind) fun l _ _ => by rw [h₀ l (by grind), zero_mul]
  refine ((NormLe.add h (normLe_zonalSum L fun l => a l - if l < K then a l else 0)).congr
    fun c => by rw [zonalSum_sub, kept]; ring).mono (le_of_eq ?_)
  --> ⊢ ε + √(∑ l ∈ range L, ‖a l - if l < K then a l else 0‖ ^ 2) = ε + …
  congr! 3
  --> a✝ : x✝ ∈ range L  ⊢ ‖a x✝ - if x✝ < K then a x✝ else 0‖ ^ 2 = if x✝ < K then 0 else ‖a x✝‖ ^ 2
  split_ifs <;> simp

theorem normLe : NormLe heightMeasure f (√(∑ l ∈ range L, ‖a l‖ ^ 2) + ε) :=
  ((normLe_zonalSum L a).add h).congr fun _ => add_sub_cancel ..

/-- The true partial waves give the best approximation, and all the higher ones are small. -/
theorem project (hf : Continuous f) (e : ∀ l, ∫ c, f c * zonal l c ∂heightMeasure = b l) :
    NearSeries f L b ε ∧ ∀ l ≥ L, ‖b l‖ ≤ ε := by
  have hg : Continuous fun c => f c - zonalSum L a c := by fun_prop
  have coeff (l) : ∫ c, (f c - zonalSum L a c) * zonal l c ∂heightMeasure =
      b l - if l < L then a l else 0 := by
    simp only [sub_mul]
    --> ⊢ ∫ (c : ℝ), f c * ↑(zonal l c) - zonalSum L a c * ↑(zonal l c) ∂heightMeasure = b l - if l < L then a l else 0
    rw [integral_sub integrable_height integrable_height, e]
    --> ⊢ b l - ∫ (a_1 : ℝ), zonalSum L a a_1 * ↑(zonal l a_1) ∂heightMeasure = b l - if l < L then a l else 0
    simp [mul_comm (zonalSum _ _ _), integral_mul_zonalSum (f := (zonal l ·)) (by fun_prop),
      integral_zonal_mul]
  refine ⟨((normLe_of_mul_conj (by fun_prop) (integral_sub_zonalSum_sq (L := L) hg fun l hl =>
    (coeff l).trans (congrArg _ (ite_eq_left hl)))).congr fun _ => ?_).mono ?_, fun l hl => ?_⟩
  --> ⊢ f x✝ - zonalSum L a x✝ - zonalSum L (fun l => b l - a l) x✝ = f x✝ - zonalSum L b x✝
  · rw [zonalSum_sub]; ring
  --> ⊢ √(∫ (c : ℝ), ‖f c - zonalSum L a c‖ ^ 2 ∂heightMeasure - ∑ l ∈ range L, ‖b l - a l‖ ^ 2) ≤ ε
  · exact (sqrt_le_sqrt (sub_le_self _ (by positivity))).trans h.le
  --> l : ℕ;  hl : l ≥ L
  · simpa [coeff, hl.not_gt] using NormLe.norm_integral_le h (normLe_zonal l)

end NearSeries

/-- The partial waves of an analytic function, from its samples at the nodes `x`, with the weights
`w l`. These amplify an error by at most `gain`, and miss the exact ones by `skew`. -/
theorem nearSeries_of_samples {ι : Type} {s : Finset ι} {x : ι → ℝ} {w : ℕ → ι → ℝ}
    {η S gain skew : ℝ} (hL : 0 < L) (hx : ∀ i ∈ s, |x i| ≤ 1)
    (hgain : ∑ l ∈ range L, ∑ i ∈ s, |w l i| = gain)
    (hskew : ∑ l ∈ range L, ∑ k ∈ range L,
      |∑ i ∈ s, w l i * zonal k (x i) - if k = l then 1 else 0| = skew)
    (hf : Continuous f) (hS : ∀ c, ‖f c‖ ≤ S) (h : Strip η (fun _ => M) fun θ => f (cos θ)) :
    NearSeries f L (fun l => ∑ i ∈ s, w l i * f (x i))
      ((1 + gain + skew) * (2 * M * geomTail η L) + skew * S) := by
  -- By Bernstein's theorem, `f` is uniformly within `ε` of a polynomial with the partial waves `a`.
  obtain ⟨a, ha⟩ := h.exists_zonalSum (by simp) (by simp) hL
  --> a : ℕ → ℂ;  ha : ∀ (θ : ℝ), ‖f (cos θ) - zonalSum L a (cos θ)‖ ≤ 2 * M * geomTail η L
  generalize 2 * M * geomTail η L = ε at *
  --> ε : ℝ;  ha : ∀ (θ : ℝ), ‖f (cos θ) - zonalSum L a (cos θ)‖ ≤ ε
  --> ⊢ NearSeries f L (fun l => ∑ i ∈ s, ↑(w l i) * f (x i)) ((1 + gain + skew) * ε + skew * S)
  have near (c) (hc : c ∈ Set.Icc (-1) 1) : ‖f c - zonalSum L a c‖ ≤ ε :=
    cos_arccos hc.1 hc.2 ▸ ha _
  have size (k) (hk : k ∈ range L) : ‖a k‖ ≤ S + ε := by
    simpa only [sub_sub_cancel, mul_comm (zonal _ _ : ℂ), integral_zonalSum_mul (mem_range.1 hk),
        one_mul] using
      (normLe_zonal k).norm_mean_le
        (ae_height.mono fun c hc => norm_sub_le_of_le (hS c) (near c hc))
  -- The samples of that polynomial give `a` up to `skew`, and the rest of `f` adds `gain * ε`.
  refine NormLe.mono ((NearSeries.of_le hf near).round fun l hl =>
    (congrArg norm ?_).trans_le <|
      norm_add_le_of_le (norm_sum_le_of_le _ fun i hi =>
          norm_mul_le_of_le (Complex.norm_real (w l i)).le (near _ (abs_le.1 (hx i hi))))
        (norm_sum_le_of_le _ fun k hk => norm_mul_le_of_le
          (Complex.norm_real (∑ i ∈ s, w l i * zonal k (x i) - if k = l then 1 else 0)).le
          (size k hk))) (le_of_eq ?_)
  --> l : ℕ;  hl : l < L
  --> ⊢ ∑ i ∈ s, ↑(w l i) * f (x i) - a l = ∑ b ∈ s, ↑(w l b) * (f (x b) - zonalSum L a (x b)) + ∑ b ∈ range L, ↑(∑ i ∈ s, w l i * zonal b (x i) - if b = l then 1 else 0) * a b
  · push_cast [apply_ite Complex.ofReal]
    --> ⊢ ∑ i ∈ s, ↑(w l i) * f (x i) - a l = … + ∑ x_1 ∈ range L, (∑ x_2 ∈ s, ↑(w l x_2) * ↑(zonal x_1 (x x_2)) - if x_1 = l then 1 else 0) * a x_1
    simp only [zonalSum, mul_sub, sub_mul, sum_sub_distrib, mul_sum, sum_mul, ite_mul, zero_mul,
      sum_ite_eq', mem_range, hl, ite_true, mul_assoc, mul_comm (a _), sum_comm (s := range L)]
    --> ⊢ ∑ i ∈ s, ↑(w l i) * f (x i) - a l = ∑ x_1 ∈ s, ↑(w l x_1) * f (x x_1) - ∑ x_1 ∈ s, ∑ i ∈ range L, ↑(w l x_1) * (↑(zonal i (x x_1)) * a i) + (∑ y ∈ s, ∑ x_1 ∈ range L, ↑(w l y) * (↑(zonal x_1 (x y)) * a x_1) - 1 * a l)
    ring
  --> ⊢ ε + ∑ l ∈ range L, (∑ b ∈ s, ‖w l b‖ * ε + ∑ b ∈ range L, ‖∑ i ∈ s, w l i * zonal b (x i) - if b = l then 1 else 0‖ * (S + ε)) = (1 + gain + skew) * ε + skew * S
  · simp only [sum_add_distrib, ← sum_mul, norm_eq_abs, hgain, hskew]
    --> ⊢ ε + (gain * ε + skew * (S + ε)) = (1 + gain + skew) * ε + skew * S
    ring

end Jellium.Math

end Jellium.Math.Approximation.PartialWaves

section Jellium.Math.Approximation.Tube

/-!
# Functions on space that extend to a tube

A *tube* consists of the complex vectors whose imaginary part is shorter than `Y`. Each lies on a
complex line `x + z ω` with real `x` and `ω`, so we need only the theory of one variable (`Strip`).
`Tube` bounds the extension at each point, and `StripL2` bounds it in `L²`.

For such a function, an integral over space is nearly a sum over evenly spaced spheres, and the
Fourier transform decays exponentially. The latter is the easy half of Paley and Wiener's theorem.

## Main statements

* `Tube.norm_integral_sub_sphereRule`: the error of the sum over spheres.
* `Tube.norm_hat_le`: `|hat f q| ≤ (∫ β) exp (-Y |q|)`.
* `normLe_mul_hat`: `∫ |hat f q|² sinh (2 Y q) / (2 Y q) ≤ (2 π) ^ 3 M²`, if `M` bounds the norms of
  the complex translates of `f`.
-/

open MeasureTheory Filter Topology Real Metric
open Complex (I)
open scoped Shortcuts ComplexConjugate RealInnerProductSpace

namespace Jellium.Math

/-- Along every line, `f` extends to a strip, where it is at most `β` of the real part. -/
structure Tube (Y : ℝ) (β : Space → ℝ) (f : Space → ℂ) : Prop where
  measurable : Measurable f
  line (x : Space) (ω : Dir) : Strip Y (fun z => β (x + z.re • ω)) fun t => f (x + t • ω)

/-- The family `F t` extends to a strip pointwise, with `L²` norms at most `b z`. -/
structure StripL2 (Y : ℝ) (b : ℂ → ℝ) (F : ℝ → Space → ℂ) : Prop where
  measurable : ∀ t, Measurable (F t)
  bound : ∃ β : Space → ℂ → ℝ,
    (∀ x, Strip Y (β x) (F · x)) ∧ ∀ z : ℂ, |z.im| < Y → NormLe volume (β · z) (b z)

/-- The exponential moments of `β`, up to the rate `κ`, are at most `B`. -/
def Moments (κ : ℝ) (β : Space → ℝ) (B : ℝ) : Prop :=
  ∀ v : Space, ‖v‖ ≤ κ → Integrable (fun x => exp ⟪v, x⟫ * β x) ∧ ∫ x, exp ⟪v, x⟫ * β x ≤ B

variable {Y κ a B B' M : ℝ} {β β' : Space → ℝ} {f f' : Space → ℂ}

/-- The exponential moments of a shifted Gaussian. -/
theorem moments_gaussian (ha : 0 < a) {c : Space} {X : ℝ} (hc : ‖c‖ ≤ X) :
    Moments κ (fun x => gaussian a (x + c))
      (exp (κ * X + κ ^ 2 / (4 * a)) * gaussianMass a) := fun v hv => by
  --> ⊢ Integrable (fun x => rexp ⟪v, x⟫ * (fun x => gaussian a (x + c)) x) volume ∧ ∫ (x : Space), rexp ⟪v, x⟫ * (fun x => gaussian a (x + c)) x ≤ rexp (κ * X + κ ^ 2 / (4 * a)) * gaussianMass a
  have e (x) : exp ⟪v, x⟫ * gaussian a (x + c) =
      exp (⟪v, -c⟫ + ‖v‖ ^ 2 / (4 * a)) * gaussian a (x + (c - (2 * a)⁻¹ • v)) := by
    simp only [gaussian, ← exp_add, ← add_sub_assoc, norm_sub_sq_real, inner_smul_right,
      inner_add_right, inner_neg_right, norm_smul, mul_pow, norm_eq_abs, sq_abs, real_inner_comm v]
    --> ⊢ rexp (⟪v, x⟫ + -a * ‖x + c‖ ^ 2) = rexp (-⟪v, c⟫ + ‖v‖ ^ 2 / (4 * a) + -a * (‖x + c‖ ^ 2 - 2 * ((2 * a)⁻¹ * (⟪v, x⟫ + ⟪v, c⟫)) + (2 * a)⁻¹ ^ 2 * ‖v‖ ^ 2))
    exact congrArg exp (by field_simp; /-> ⊢ a * (⟪v, x⟫ + -(a * ‖x + c‖ ^ 2)) * 4 * 2 ^ 2 = (-(a * ⟪v, c⟫ * 4) + ‖v‖ ^ 2) * 2 ^ 2 + -(4 * (a * 2 ^ 2 * (a * ‖x + c‖ ^ 2 - (⟪v, x⟫ + ⟪v, c⟫)) + ‖v‖ ^ 2)) -/ ring)
  rw [funext e, integral_const_mul, integral_add_right_eq_self, integral_gaussian_eq_mass ha]
  --> ⊢ Integrable (fun x => rexp (⟪v, -c⟫ + ‖v‖ ^ 2 / (4 * a)) * gaussian a (x + (c - (2 * a)⁻¹ • v))) volume ∧ rexp (⟪v, -c⟫ + ‖v‖ ^ 2 / (4 * a)) * gaussianMass a ≤ …
  refine ⟨((integrable_gaussian ha).comp_add_right _).const_mul _,
    mul_le_mul_of_nonneg_right (exp_le_exp.2 (add_le_add ?_ (by gcongr))) (gaussianMass_pos ha).le⟩
  --> ⊢ ⟪v, -c⟫ ≤ κ * X
  exact (real_inner_le_norm _ _).trans
    (mul_le_mul hv (by rwa [norm_neg]) (norm_nonneg _) ((norm_nonneg _).trans hv))

theorem Moments.add (h : Moments κ β B) (h' : Moments κ β' B') :
    Moments κ (fun x => β x + β' x) (B + B') := fun v hv => by
  --> ⊢ Integrable (fun x => rexp ⟪v, x⟫ * (fun x => β x + β' x) x) volume ∧ ∫ (x : Space), rexp ⟪v, x⟫ * (fun x => β x + β' x) x ≤ B + B'
  simp only [mul_add, integral_add (h v hv).1 (h' v hv).1]
  --> ⊢ Integrable (fun x => rexp ⟪v, x⟫ * β x + rexp ⟪v, x⟫ * β' x) volume ∧ ∫ (a : Space), rexp ⟪v, a⟫ * β a ∂volume + ∫ (a : Space), rexp ⟪v, a⟫ * β' a ∂volume ≤ B + B'
  exact ⟨(h v hv).1.add (h' v hv).1, add_le_add (h v hv).2 (h' v hv).2⟩

theorem Moments.const_mul (h : Moments κ β B) (hM : 0 ≤ M) : Moments κ (M * β ·) (M * B) :=
  fun v hv => by
    --> ⊢ Integrable (fun x => rexp ⟪v, x⟫ * (fun x => M * β x) x) volume ∧ ∫ (x : Space), rexp ⟪v, x⟫ * (fun x => M * β x) x ≤ M * B
    simp only [mul_left_comm _ M, integral_const_mul]
    --> ⊢ Integrable (fun x => M * (rexp ⟪v, x⟫ * β x)) volume ∧ M * ∫ (a : Space), rexp ⟪v, a⟫ * β a ≤ M * B
    exact (h v hv).imp (·.const_mul M) (mul_le_mul_of_nonneg_left · hM)

theorem Moments.integral_le (h : Moments 0 β B) : Integrable β ∧ ∫ x, β x ≤ B := by
  simpa using h 0 norm_zero.le

theorem tube_cexp (hY : 0 < Y) (c : ℂ) (v : Space) :
    Tube Y (fun x => exp (c.re * ⟪v, x⟫ + |c.im| * (Y * ‖v‖))) fun x => .exp (c * ⟪v, x⟫) := by
  refine ⟨by fun_prop, fun x ω => .of_entire (g := fun z => .exp (c * (⟪v, x⟫ + z * ⟪v, ω.1⟫))) hY
    (by fun_prop) (by simp [inner_add_right, inner_smul_right]) fun z hz => ?_⟩
  --> x : Space;  ω : Dir;  z : ℂ;  hz : |z.im| < Y
  --> ⊢ ‖Complex.exp (c * (↑⟪v, x⟫ + z * ↑⟪v, ↑ω⟫))‖ ≤ rexp (c.re * ⟪v, x + z.re • ↑ω⟫ + |c.im| * (Y * ‖v‖))
  simpa [Complex.norm_exp, inner_add_right, inner_smul_right, sub_eq_add_neg,
      -add_neg_le_iff_le_add] using
    (neg_le_abs _).trans
      (norm_mul_le_of_le (le_refl ‖c.im‖) (norm_mul_le_of_le (α := ℝ) hz.le (ω.abs_inner_le v)))

theorem tube_fourierWave (hY : 0 < Y) (q : Space) :
    Tube Y (fun _ => exp (Y * ‖q‖)) (fourierWave q) := by
  unfold fourierWave; /-> ⊢ Tube Y (fun x => rexp (Y * ‖q‖)) fun x => Complex.exp (↑(-⟪q, x⟫) * I) -/ simpa [mul_comm I] using tube_cexp hY (-I) q

/-- The size of a Gaussian in a tube. -/
theorem tube_gaussian (hY : 0 < Y) (ha : 0 ≤ a) :
    Tube Y (fun x => exp (a * Y ^ 2) * gaussian a x) (gaussian a ·) := by
  refine ⟨Continuous.measurable (by fun_prop), fun x ω => ?_⟩
  --> x : Space;  ω : Dir
  --> ⊢ Strip Y (fun z => rexp (a * Y ^ 2) * gaussian a (x + z.re • ↑ω)) fun t => ↑(gaussian a (x + t • ↑ω))
  have e (t : ℝ) : gaussian a (x + t • ω) =
      exp (-a * (‖x‖ ^ 2 - ⟪x, ω.1⟫ ^ 2)) * exp (-a * (t + ⟪x, ω.1⟫) ^ 2) := by
    rw [gaussian, norm_add_sq_real, ω.norm_smul, sq_abs, inner_smul_right, ← exp_add]; /-> ⊢ rexp (-a * (‖x‖ ^ 2 + 2 * (t * ⟪x, ↑ω⟫) + t ^ 2)) = rexp (-a * (‖x‖ ^ 2 - ⟪x, ↑ω⟫ ^ 2) + -a * (t + ⟪x, ↑ω⟫) ^ 2) -/ ring_nf
  simp only [e, Complex.ofReal_mul, mul_left_comm (exp (a * _))]
  --> ⊢ Strip Y (fun z => rexp (-a * (‖x‖ ^ 2 - ⟪x, ↑ω⟫ ^ 2)) * (rexp (a * Y ^ 2) * rexp (-a * (z.re + ⟪x, ↑ω⟫) ^ 2))) fun t => ↑(rexp (-a * (‖x‖ ^ 2 - ⟪x, ↑ω⟫ ^ 2))) * ↑(rexp (-a * (t + ⟪x, ↑ω⟫) ^ 2))
  refine .const_mul (.of_entire (g := fun z => .exp (-a * (z + ⟪x, ω.1⟫) ^ 2)) hY (by fun_prop)
      (by simp) fun z hz => ?_)
    (Complex.norm_of_nonneg (exp_pos _).le).le
  --> z : ℂ;  hz : |z.im| < Y
  --> ⊢ ‖Complex.exp (-↑a * (z + ↑⟪x, ↑ω⟫) ^ 2)‖ ≤ rexp (a * Y ^ 2) * rexp (-a * (z.re + ⟪x, ↑ω⟫) ^ 2)
  exact (norm_cexp_neg_mul_sq_le (Y := Y) ha (by simpa using hz.le)).trans (by simp [← exp_add])

/-! ### The midpoint rule for the radius -/

/-- The size of `z²` in a strip. -/
protected theorem Strip.sq (hY : 0 < Y) : Strip Y (fun z => z.re ^ 2 + Y ^ 2) fun r => r ^ 2 :=
  .of_entire hY (differentiable_pow 2) (fun _ => rfl) fun z hz => by
    --> ⊢ ‖z ^ 2‖ ≤ z.re ^ 2 + Y ^ 2
    rw [norm_pow, Complex.sq_norm, Complex.normSq_apply]
    --> ⊢ z.re * z.re + z.im * z.im ≤ z.re ^ 2 + Y ^ 2
    linear_combination (sq_lt_sq' (abs_lt.1 hz).1 (abs_lt.1 hz).2).le

/-- The rule with `N` spherical shells, a distance `c` apart. -/
noncomputable def sphereRule (c : ℝ) (N : ℕ) (f : Space → ℂ) : ℂ :=
  ∑ i ∈ .range N, (4 * π * c * midNode c i ^ 2 : ℝ) * ∫ n, f (midNode c i • n) ∂𝕊

/-- `4 π ∫ (r² + Y²) b r ≤ B`. This bounds the integral of the radial function `b` over space, even
if the radius has the imaginary part `Y` in the area of each sphere. -/
structure ShellsLe (Y : ℝ) (b : ℝ → ℝ) (B : ℝ) : Prop where
  integrable : IntegrableOn (fun r => (r ^ 2 + Y ^ 2) * b r) (.Ioi 0)
  le : 4 * π * ∫ r in .Ioi 0, (r ^ 2 + Y ^ 2) * b r ≤ B

theorem ShellsLe.integral_le {b : ℝ → ℝ} (h : ShellsLe Y b B) (hb : Continuous b)
    (h₀ : ∀ r > 0, 0 ≤ b r) : Integrable (fun x : Space => b ‖x‖) ∧ ∫ x : Space, b ‖x‖ ≤ B := by
  have le : ∀ᵐ r ∂volume.restrict (.Ioi 0), ‖r ^ 2 * b r‖ ≤ (r ^ 2 + Y ^ 2) * b r :=
    ae_restrict_of_forall_mem measurableSet_Ioi fun r hr =>
      norm_mul_le_of_le (by simp [sq_nonneg]) (norm_of_nonneg (h₀ r hr)).le
  refine ⟨(integrable_fun_norm_addHaar volume).2 ?_, ?_⟩
  --> ⊢ IntegrableOn (fun y => y ^ (Module.finrank ℝ Space - 1) • b y) (Set.Ioi 0) volume
  · simpa [IntegrableOn] using h.integrable.mono' (by fun_prop) le
  --> ⊢ ∫ (x : Space), b ‖x‖ ≤ B
  · grw [integral_comp_norm_space, ← h.le, ← norm_integral_le_of_norm_le h.integrable le,
      ← le_norm_self]

/-- The midpoint rule for the radius, if the mean over the directions is analytic. The first error
is that of the step `c`. The second is that of stopping at the radius `c N`, beyond which `f` decays
at the rate `σ`. -/
theorem Strip.norm_integral_sub_sphereRule {b : ℝ → ℝ}
    (h : Strip Y (fun z => a * b |z.re|) fun t => ∫ n, f (t • n) ∂𝕊) (ha : 0 ≤ a)
    (hb : ShellsLe Y b B) (hi : Integrable f) {c σ C : ℝ} {N : ℕ} (hc : 0 < c) (hN : 0 < N)
    (hσ : 2 / (c * N) < σ) (hf : ∀ x, c * N ≤ ‖x‖ → ‖f x‖ ≤ C * exp (-(σ * (‖x‖ - c * N)))) :
    ‖(∫ x, f x) - sphereRule c N f‖ ≤ 2 * (a * B) * geomTail (2 * π * Y / c) 1 +
      4 * π * c * (c * N) ^ 2 * C * geomTail ((σ - 2 / (c * N)) * c) 0 := by
  have hY := h.pos
  --> hY : 0 < Y
  have hR : 0 < c * N := by positivity
  have half := hb.integrable.congr_fun (g := fun r => (|r| ^ 2 + Y ^ 2) * b |r|)
    (fun r hr => by simp only [abs_of_pos hr.out]) measurableSet_Ioi
  --> half : IntegrableOn (fun r => (|r| ^ 2 + Y ^ 2) * b |r|) (Set.Ioi 0) volume
  have whole := integrableOn_univ.1 <|
    (Iff.mpr integrableOn_Ici_iff_integrableOn_Ioi half).union
        (t := .Iio 0) (by simpa using half.comp_neg)
      |>.mono_set fun x _ => le_or_gt 0 x
  -- Apply the midpoint rule to `r²` times the mean over a sphere, which is even in `r`.
  --> whole : Integrable (fun r => (|r| ^ 2 + Y ^ 2) * b |r|) volume
  have key := Strip.midpoint_exp (C := (c * N) ^ 2 * C * exp ((σ - 2 / (c * N)) * (c * N)))
    (N := N) (((Strip.sq hY).mul h).mono fun z _ => ?_) (whole.const_mul a)
    (fun r => by simp only [integral_dir_neg_smul f, Complex.ofReal_neg, neg_sq]) (sub_pos.2 hσ) hc
    fun r hr => ?_
  --> key : ‖(∫ (x : ℝ) in Set.Ioi 0, ↑x ^ 2 * ∫ (n : Dir), f (x • ↑n) ∂𝕊) - ↑c * ∑ n ∈ Finset.range N, ↑(midNode c n) ^ 2 * ∫ (n_1 : Dir), f (midNode c n • ↑n_1) ∂𝕊‖ ≤ (∫ (x : ℝ), a * ((|x| ^ 2 + Y ^ 2) * b |x|)) * geomTail (2 * π * Y / c) 1 + c * ((c * ↑N) ^ 2 * C * rexp ((σ - 2 / (c * ↑N)) * (c * ↑N)) * geomTail ((σ - 2 / (c * ↑N)) * c) N)
  · rw [integral_const_mul, integral_comp_abs (f := fun r => (r ^ 2 + Y ^ 2) * b r)] at key
    --> key : … ≤ a * (2 * ∫ (x : ℝ) in Set.Ioi 0, (x ^ 2 + Y ^ 2) * b x) * geomTail (2 * π * Y / c) 1 + …
    refine (congrArg norm ?_).trans_le
      ((norm_mul_le_of_le (Complex.norm_of_nonneg (mul_pos four_pos pi_pos).le).le key).trans ?_)
    --> ⊢ … = ↑(4 * π) * ((∫ (x : ℝ) in Set.Ioi 0, ↑x ^ 2 * ∫ (n : Dir), f (x • ↑n) ∂𝕊) - ↑c * ∑ n ∈ Finset.range N, ↑(midNode c n) ^ 2 * ∫ (n_1 : Dir), f (midNode c n • ↑n_1) ∂𝕊)
    · simp only [(integral_polar hi).2, sphereRule, Complex.real_smul, mul_sub, Finset.mul_sum]
      --> ⊢ (↑(4 * π) * ∫ (r : ℝ) in Set.Ioi 0, ↑(r ^ 2) * ∫ (n : Dir), f (r • ↑n) ∂𝕊) - ∑ i ∈ Finset.range N, ↑(4 * π * c * midNode c i ^ 2) * ∫ (n : Dir), f (midNode c i • ↑n) ∂𝕊 = (↑(4 * π) * ∫ (x : ℝ) in Set.Ioi 0, ↑x ^ 2 * ∫ (n : Dir), f (x • ↑n) ∂𝕊) - ∑ i ∈ Finset.range N, ↑(4 * π) * (↑c * (↑(midNode c i) ^ 2 * ∫ (n : Dir), f (midNode c i • ↑n) ∂𝕊))
      push_cast [mul_assoc]; /-> ⊢ 4 * (↑π * ∫ (r : ℝ) in Set.Ioi 0, ↑r ^ 2 * ∫ (n : Dir), f (r • ↑n) ∂𝕊) - ∑ x ∈ Finset.range N, 4 * (↑π * (↑c * (↑(midNode c x) ^ 2 * ∫ (n : Dir), f (midNode c x • ↑n) ∂𝕊))) = 4 * (↑π * ∫ (r : ℝ) in Set.Ioi 0, ↑r ^ 2 * ∫ (n : Dir), f (r • ↑n) ∂𝕊) - ∑ x ∈ Finset.range N, 4 * (↑π * (↑c * (↑(midNode c x) ^ 2 * ∫ (n : Dir), f (midNode c x • ↑n) ∂𝕊))) -/ rfl
    --> ⊢ 4 * π * (a * (2 * ∫ (x : ℝ) in Set.Ioi 0, (x ^ 2 + Y ^ 2) * b x) * geomTail (2 * π * Y / c) 1 + c * ((c * ↑N) ^ 2 * C * rexp ((σ - 2 / (c * ↑N)) * (c * ↑N)) * geomTail ((σ - 2 / (c * ↑N)) * c) N)) ≤ …
    have hg (s : ℝ) : exp (s * (c * N)) * geomTail (s * c) N = geomTail (s * c) 0 := by
      simp only [geomTail, ← exp_nat_mul, ← mul_div_assoc, ← exp_add]; /-> ⊢ rexp (s * (c * ↑N) + ↑N * -(s * c)) / (1 - rexp (-(s * c))) = rexp (↑0 * -(s * c)) / (1 - rexp (-(s * c))) -/ ring_nf
    have := geomTail_pos (a := 2 * π * Y / c) (by positivity) 1
    --> this : 0 < geomTail (2 * π * Y / c) 1
    rw [← hg]
    --> ⊢ … ≤ … + 4 * π * c * (c * ↑N) ^ 2 * C * (rexp ((σ - 2 / (c * ↑N)) * (c * ↑N)) * geomTail ((σ - 2 / (c * ↑N)) * c) N)
    linear_combination 2 * a * geomTail (2 * π * Y / c) 1 * hb.le
  --> z : ℂ;  x✝ : |z.im| < Y
  --> ⊢ (z.re ^ 2 + Y ^ 2) * (a * b |z.re|) ≤ a * ((|z.re| ^ 2 + Y ^ 2) * b |z.re|)
  · rw [sq_abs, mul_left_comm]
  --> r : ℝ;  hr : r ≥ c * ↑N
  --> ⊢ ‖↑r ^ 2 * ∫ (n : Dir), f (r • ↑n) ∂𝕊‖ ≤ (c * ↑N) ^ 2 * C * rexp ((σ - 2 / (c * ↑N)) * (c * ↑N)) * rexp (-((σ - 2 / (c * ↑N)) * r))
  · have r₀ := hR.trans_le hr
    -- Beyond the last sphere, a slightly slower exponential absorbs the factor `r²`.
    --> r₀ : 0 < r
    generalize c * N = R at *
    --> R : ℝ;  hσ : 2 / R < σ;  hf : ∀ (x : Space), R ≤ ‖x‖ → ‖f x‖ ≤ C * rexp (-(σ * (‖x‖ - R)))
    --> hR : 0 < R;  hr : r ≥ R
    --> ⊢ ‖↑r ^ 2 * ∫ (n : Dir), f (r • ↑n) ∂𝕊‖ ≤ R ^ 2 * C * rexp ((σ - 2 / R) * R) * rexp (-((σ - 2 / R) * r))
    have hr' : r ≤ R * exp (r / R - 1) :=
      (div_le_iff₀' hR).1 (by linarith [add_one_le_exp (r / R - 1)])
    refine (norm_mul_le_of_le (r₁ := (R * exp (r / R - 1)) ^ 2)
      (by simpa using pow_le_pow_left₀ r₀.le hr' 2)
      (norm_integral_le_of_norm_le_const (C := C * exp (-(σ * (r - R)))) (.of_forall fun n => by
        --> n : Dir  ⊢ ‖f (r • ↑n)‖ ≤ C * rexp (-(σ * (r - R)))
        simpa only [Dir.norm_smul, abs_of_pos r₀, hr.le, true_imp_iff] using
          hf (r • n.1)))).trans_eq ?_
    --> ⊢ (R * rexp (r / R - 1)) ^ 2 * (C * rexp (-(σ * (r - R))) * 𝕊.real Set.univ) = …
    rw [probReal_univ, mul_one, mul_pow, mul_mul_mul_comm, mul_assoc _ (exp _), ← exp_nat_mul,
      ← exp_add, ← exp_add]
    --> ⊢ R ^ 2 * C * rexp (↑2 * (r / R - 1) + -(σ * (r - R))) = R ^ 2 * C * rexp ((σ - 2 / R) * R + -((σ - 2 / R) * r))
    exact congrArg (R ^ 2 * C * exp ·) (by push_cast; field_simp; /-> ⊢ (r - R) * (2 + -(R * σ)) = (R * σ - 2) * (R + -r) -/ ring)

namespace Tube

/-! ### Pointwise bounds in a tube -/

theorem const (hY : 0 < Y) {c : ℂ} (h : ‖c‖ ≤ M) : Tube Y (fun _ => M) fun _ => c :=
  ⟨measurable_const, fun _ _ => .const hY h⟩

variable (h : Tube Y β f)
include h

theorem pos : 0 < Y := (h.line 0 .up).pos

theorem norm_le (x : Space) : ‖f x‖ ≤ β x := by simpa using (h.line x .up).norm_le 0

theorem mono (hβ : ∀ x, β x ≤ β' x) : Tube Y β' f :=
  ⟨h.measurable, fun x ω => (h.line x ω).mono fun _ _ => hβ _⟩

theorem add (h' : Tube Y β' f') : Tube Y (fun x => β x + β' x) fun x => f x + f' x :=
  ⟨h.measurable.add h'.measurable, fun x ω => (h.line x ω).add (h'.line x ω)⟩

theorem mul (h' : Tube Y β' f') : Tube Y (fun x => β x * β' x) fun x => f x * f' x :=
  ⟨h.measurable.mul h'.measurable, fun x ω => (h.line x ω).mul (h'.line x ω)⟩

theorem conjugate : Tube Y β fun x => conj (f x) :=
  ⟨Complex.continuous_conj.measurable.comp h.measurable, fun x ω => (h.line x ω).conjugate⟩

theorem comp_neg : Tube Y (fun x => β (-x)) fun x => f (-x) :=
  ⟨h.measurable.comp measurable_neg,
    fun x ω => by simpa only [coe_neg_sphere, smul_neg, neg_add] using h.line (-x) (-ω)⟩

theorem ray (ω : Dir) : Strip Y (fun z => β (z.re • ω)) fun t => f (t • ω) := by
  simpa only [zero_add] using h.line 0 ω

/-- Paley and Wiener: the transform of a function in a tube decays exponentially. -/
theorem norm_hat_le (hβ : Integrable β ∧ ∫ x, β x ≤ B) (q : Space) :
    ‖hat f q‖ ≤ B * exp (-(Y * ‖q‖)) := by
  obtain ⟨ω, hω⟩ := exists_dir q
  --> ω : Dir;  hω : ‖q‖ • ↑ω = q
  have hm := h.measurable
  --> hm : Measurable f
  have hq : ⟪q, ω.1⟫ = ‖q‖ := by nth_rw 1 [← hω]; /-> ⊢ ⟪‖q‖ • ↑ω, ↑ω⟫ = ‖q‖ -/ simp [inner_smul_left]
  rw [← abs_norm q]
  --> ⊢ ‖hat f q‖ ≤ B * rexp (-(Y * |‖q‖|))
  refine ((Strip.integral (μ := volume) h.pos
    (fun x => (h.line x ω).const_mul (norm_fourierWave q x).le) (fun _ => by fun_prop)
    (fun z _ => ⟨_, hβ.1.comp_add_right (z.re • ω), by simp,
      (integral_add_right_eq_self β _).trans_le hβ.2⟩) continuous_const).congr
    fun t => (hat_comp_add f _ q).trans ?_).amplitude_le
  --> t : ℝ  ⊢ fourierWave q (-(t • ↑ω)) * hat f q = Complex.exp (↑‖q‖ * ↑t * I) * hat f q
  simp [fourierWave, inner_smul_right, hq, mul_comm t]

/-- Along a ray, the Fourier transform decays in a whole strip. -/
theorem strip_hat (hκ : 0 < κ) (hβ : Moments κ β B) (ω : Dir) :
    Strip κ (fun z => B * exp (-(Y * |z.re|))) fun k => hat f (k • ω) := by
  have hm := h.measurable
  --> hm : Measurable f
  have hv (z : ℂ) (hz : |z.im| < κ) := hβ (z.im • ω) (by rw [ω.norm_smul]; /-> z : ℂ;  hz : |z.im| < κ  ⊢ |z.im| ≤ κ -/ exact hz.le)
  --> hv : ∀ (z : ℂ), |z.im| < κ → Integrable (fun x => rexp ⟪z.im • ↑ω, x⟫ * β x) volume ∧ ∫ (x : Space), rexp ⟪z.im • ↑ω, x⟫ * β x ≤ B
  simp only [real_inner_smul_left] at hv
  --> hv : ∀ (z : ℂ), |z.im| < κ → Integrable (fun x => rexp (z.im * ⟪↑ω, x⟫) * β x) volume ∧ ∫ (x : Space), rexp (z.im * ⟪↑ω, x⟫) * β x ≤ B
  have ht (y : ℝ) := (tube_cexp h.pos y ω).mul h
  --> ht : ∀ (y : ℝ), Tube Y (fun x => rexp ((↑y).re * ⟪↑ω, x⟫ + |(↑y).im| * (Y * ‖↑ω‖)) * β x) fun x => Complex.exp (↑y * ↑⟪↑ω, x⟫) * f x
  simp only [Complex.ofReal_re, Complex.ofReal_im, abs_zero, zero_mul, add_zero] at ht
  -- An imaginary part of the wave number tilts `f` by a real exponential, which the moments allow.
  --> ht : ∀ (y : ℝ), Tube Y (fun x => rexp (y * ⟪↑ω, x⟫) * β x) fun x => Complex.exp (↑y * ↑⟪↑ω, x⟫) * f x
  have e (z : ℂ) (x) : Complex.exp (-z * I * ⟪ω.1, x⟫) * f x =
      fourierWave (z.re • ω) x * (.exp (z.im * ⟪ω.1, x⟫) * f x) := by
    rw [fourierWave, ← mul_assoc, ← Complex.exp_add, real_inner_smul_left]
    --> ⊢ Complex.exp (-z * I * ↑⟪↑ω, x⟫) * f x = Complex.exp (↑(-(z.re * ⟪↑ω, x⟫)) * I + ↑z.im * ↑⟪↑ω, x⟫) * f x
    exact congrArg (Complex.exp · * f x) (by simp [Complex.ext_iff])
  refine ⟨hκ, fun z => ∫ x, .exp (-z * I * ⟪ω.1, x⟫) * f x, fun k => by simp only [e]; /-> k : ℝ  ⊢ ∫ (x : Space), fourierWave ((↑k).re • ↑ω) x * (Complex.exp (↑(↑k).im * ↑⟪↑ω, x⟫) * f x) = hat f (k • ↑ω) -/ simp [hat],
    fun z hz => ⟨?_, ?_⟩⟩
  --> z : ℂ;  hz : |z.im| < κ
  --> ⊢ DifferentiableAt ℂ (fun z => ∫ (x : Space), Complex.exp (-z * I * ↑⟪↑ω, x⟫) * f x) z
  · exact (differentiableAt_integral_of_strip (g := fun x z => .exp (-z * I * ⟪ω.1, x⟫) * f x)
      (fun _ _ _ => by fun_prop) (fun _ => by fun_prop) continuous_const
      (fun z hz => ⟨_, (hv z hz).1,
        .of_forall fun x => by rw [e, norm_mul, norm_fourierWave, one_mul]; /-> hz✝ : |z✝.im| < κ;  x : Space  ⊢ ‖Complex.exp (↑z.im * ↑⟪↑ω, x⟫) * f x‖ ≤ rexp (z.im * ⟪↑ω, x⟫) * β x -/ exact (ht _).norm_le x,
        (hv z hz).2⟩) z hz).1
  --> z : ℂ;  hz : |z.im| < κ
  --> ⊢ ‖(fun z => ∫ (x : Space), Complex.exp (-z * I * ↑⟪↑ω, x⟫) * f x) z‖ ≤ B * rexp (-(Y * |z.re|))
  · simpa only [e, ω.norm_smul, hat] using (ht z.im).norm_hat_le (hv z hz) (z.re • ω)

/-- **The error of the rule with spherical shells.** -/
theorem norm_integral_sub_sphereRule (hβ : Integrable β ∧ ∫ x, β x ≤ B) (hβc : Continuous β)
    (hM : ∀ x, β x ≤ M) {c σ C : ℝ} {N : ℕ} (hc : 0 < c) (hN : 0 < N) (hσ : 2 / (c * N) < σ)
    (hf : ∀ x, c * N ≤ ‖x‖ → ‖f x‖ ≤ C * exp (-(σ * (‖x‖ - c * N)))) :
    ‖(∫ x, f x) - sphereRule c N f‖ ≤ (4 * B + 8 * π * Y ^ 3 * M) * geomTail (2 * π * Y / c) 1 +
      4 * π * c * (c * N) ^ 2 * C * geomTail ((σ - 2 / (c * N)) * c) 0 := by
  let b (r : ℝ) := ∫ n, β (r • n) ∂𝕊
  have hb : Continuous b := by
    simpa using continuous_parametric_integral_of_continuous (μ := 𝕊)
      (f := fun (r : ℝ) n => β (r • n)) (by fun_prop) isCompact_univ
  have ib (r : ℝ) : Integrable (fun n : Dir => β (r • n)) 𝕊 :=
    (integrable_dir (f := fun n => β (r • n))).re
  obtain ⟨i, e⟩ : IntegrableOn (fun r => r ^ 2 * b r) (.Ioi 0) ∧
      _ = 4 * π * ∫ r in .Ioi 0, r ^ 2 * b r := integral_polar hβ.1
  --> i : IntegrableOn (fun r => r ^ 2 * b r) (Set.Ioi 0) volume
  --> e : ∫ (x : Space), β x = 4 * π * ∫ (r : ℝ) in Set.Ioi 0, r ^ 2 * b r
  have core := ((continuous_const (y := Y ^ 2 * M)).integrableOn_Ioc (μ := volume) (a := 0) (b := Y)
    |>.integrable_indicator measurableSet_Ioc).restrict (s := .Ioi 0)
  -- In the strip `r²` grows to `r² + Y²`, which is at most `2 r²` outside a core of radius `Y`.
  --> core : Integrable ((Set.Ioc 0 Y).indicator fun x => Y ^ 2 * M) (volume.restrict (Set.Ioi 0))
  have le : ∀ᵐ r ∂volume.restrict (.Ioi 0), ‖(r ^ 2 + Y ^ 2) * b r‖ ≤
      2 * (r ^ 2 * b r) + (Set.Ioc 0 Y).indicator (fun _ => Y ^ 2 * M) r :=
    ae_restrict_of_forall_mem measurableSet_Ioi fun r hr => by
      --> r : ℝ;  hr : r ∈ Set.Ioi 0
      --> ⊢ ‖(r ^ 2 + Y ^ 2) * b r‖ ≤ 2 * (r ^ 2 * b r) + (Set.Ioc 0 Y).indicator (fun x => Y ^ 2 * M) r
      have b₀ : 0 ≤ b r := integral_nonneg fun _ => (norm_nonneg _).trans (h.norm_le _)
      have b₁ : b r ≤ M := by simpa using integral_mono (ib r) (integrable_const M) fun _ => hM _
      rw [norm_of_nonneg (by positivity), Set.indicator]
      --> ⊢ (r ^ 2 + Y ^ 2) * b r ≤ 2 * (r ^ 2 * b r) + if r ∈ Set.Ioc 0 Y then Y ^ 2 * M else 0
      split_ifs with near
      --> near : r ∈ Set.Ioc 0 Y  ⊢ (r ^ 2 + Y ^ 2) * b r ≤ 2 * (r ^ 2 * b r) + Y ^ 2 * M
      · linear_combination Y ^ 2 * b₁ + r ^ 2 * b₀
      --> near : r ∉ Set.Ioc 0 Y  ⊢ (r ^ 2 + Y ^ 2) * b r ≤ 2 * (r ^ 2 * b r) + 0
      · linear_combination b r * pow_le_pow_left₀ h.pos.le (le_of_not_ge (near ⟨hr, ·⟩)) 2
  --> le : ∀ᵐ (r : ℝ) ∂volume.restrict (Set.Ioi 0), ‖(r ^ 2 + Y ^ 2) * b r‖ ≤ 2 * (r ^ 2 * b r) + (Set.Ioc 0 Y).indicator (fun x => Y ^ 2 * M) r
  have both := (i.const_mul 2).fun_add core
  -- Each ray extends to the strip, and so does the mean over the directions.
  --> both : Integrable (fun i => 2 * (i ^ 2 * b i) + (Set.Ioc 0 Y).indicator (fun x => Y ^ 2 * M) i) (volume.restrict (Set.Ioi 0))
  refine ((Strip.integral h.pos h.ray (fun _ => h.measurable.comp (by fun_prop))
    (fun z _ => ⟨_, ib z.re, .of_forall fun _ => le_rfl, ?_⟩)
    (by fun_prop)).norm_integral_sub_sphereRule
    (b := b) (B := 2 * B + 4 * π * Y ^ 3 * M) zero_le_one ⟨both.mono' (by fun_prop) le, ?_⟩
    (hβ.1.mono' h.measurable.aestronglyMeasurable (.of_forall h.norm_le)) hc hN hσ hf).trans_eq
    (by ring)
  --> z : ℂ;  x✝ : |z.im| < Y  ⊢ ∫ (x : Dir), β (z.re • ↑x) ∂𝕊 ≤ 1 * b |z.re|
  · rw [one_mul, abs_by_cases (b · = b z.re) rfl (integral_dir_neg_smul β _)]
  --> ⊢ 4 * π * ∫ (r : ℝ) in Set.Ioi 0, (r ^ 2 + Y ^ 2) * b r ≤ 2 * B + 4 * π * Y ^ 3 * M
  grw [(le_norm_self _).trans (norm_integral_le_of_norm_le both le)]
  --> ⊢ 4 * π * ∫ (x : ℝ) in Set.Ioi 0, 2 * (x ^ 2 * b x) + (Set.Ioc 0 Y).indicator (fun x => Y ^ 2 * M) x ≤ 2 * B + 4 * π * Y ^ 3 * M
  rw [integral_add (i.const_mul 2) core, integral_const_mul, integral_indicator measurableSet_Ioc]
  --> ⊢ 4 * π * ((2 * ∫ (a : ℝ) in Set.Ioi 0, a ^ 2 * b a) + ∫ (x : ℝ) in Set.Ioc 0 Y, Y ^ 2 * M ∂volume.restrict (Set.Ioi 0)) ≤ 2 * B + 4 * π * Y ^ 3 * M
  simp [h.pos.le]
  --> ⊢ 4 * π * ((2 * ∫ (a : ℝ) in Set.Ioi 0, a ^ 2 * b a) + Y * (Y ^ 2 * M)) ≤ 2 * B + 4 * π * Y ^ 3 * M
  linarith [hβ.2]

end Tube

namespace StripL2

variable {b b' : ℂ → ℝ} {F F' : ℝ → Space → ℂ}

/-! ### Bounds in `L²` -/

theorem const (hY : 0 < Y) (hm : Measurable f) (h : NormLe volume f M) :
    StripL2 Y (fun _ => M) fun _ => f :=
  ⟨fun _ => hm, _, fun _ => .const hY le_rfl, fun _ _ => ⟨h.memLp.norm.ofReal, by simpa using h.le⟩⟩

theorem pos (h : StripL2 Y b F) : 0 < Y := (h.bound.choose_spec.1 0).pos

/-- The bound holds in particular on the real line. -/
theorem normLe (h : StripL2 Y b F) (t : ℝ) : NormLe volume (F t) (b t) :=
  have ⟨_, s, n⟩ := h.bound
  one_mul (b t) ▸ (n t (by simpa using h.pos)).of_le (h.measurable t).aestronglyMeasurable
    zero_le_one fun x => ((s x).norm_le t).trans (by simp [le_abs_self])

/-- The Cauchy-Schwarz inequality in a strip. -/
theorem pair (h : StripL2 Y b F) (h' : StripL2 Y b' F') (hb : Continuous fun z => b z * b' z) :
    Strip Y (fun z => b z * b' z) fun t => ∫ x, F t x * F' t x :=
  have ⟨⟨_, s, n⟩, _, s', n'⟩ := And.intro h.bound h'.bound
  .integral h.pos (fun x => (s x).mul (s' x)) (fun t => (h.measurable t).mul (h'.measurable t))
    (fun z hz => ⟨_, ((n z hz).integrable_mul (n' z hz)).norm,
      .of_forall fun _ => (le_abs_self _).trans (by simp),
      (n z hz).integral_norm_mul_le (n' z hz)⟩) hb

/-- The Fourier transform of a dominated family. -/
theorem of_hat (hm : ∀ t, Measurable (F t)) (h : ∀ x, Strip Y (fun z => b z * β x) (F · x))
    (hb : Continuous b) (b₀ : ∀ z, 0 ≤ b z) (h₁ : Integrable β) (h₂ : NormLe volume (β ·) B) :
    StripL2 Y (fun z => √((2 * π) ^ 3) * (b z * B)) fun t => hat (F t) := by
  choose g he hg using fun x => (h x).extension
  --> g : Space → ℂ → ℂ;  he : ∀ (x : Space) (x_1 : ℝ), g x ↑x_1 = F x_1 x
  --> hg : ∀ (x : Space) (z : ℂ), |z.im| < Y → DifferentiableAt ℂ (g x) z ∧ ‖g x z‖ ≤ b z * β x
  refine ⟨fun t => measurable_hat ((hm t).comp measurable_snd) measurable_id,
    fun q z => ‖hat (g · z) q‖,
    fun q => ⟨(h 0).pos, fun z => hat (g · z) q, by simp only [he, implies_true],
      fun z hz => ⟨?_, le_rfl⟩⟩, fun z hz => ?_⟩
  --> q : Space;  z : ℂ;  hz : |z.im| < Y  ⊢ DifferentiableAt ℂ (fun z => hat (fun x => g x z) q) z
  · exact (differentiableAt_integral_of_strip
      (fun x z hz => (hg x z hz).1.const_mul (fourierWave q x))
      (fun t => by simp only [he]; fun_prop) (hb.mul_const (∫ x, β x))
      (fun z hz => ⟨_, h₁.const_mul (b z), .of_forall fun x => by simpa using (hg x z hz).2,
        (integral_const_mul ..).le⟩) z hz).1
  -- Use Plancherel's theorem at each complex value of the parameter.
  --> z : ℂ;  hz : |z.im| < Y
  --> ⊢ NormLe volume (fun x => ↑((fun q z => ‖hat (fun x => g x z) q‖) x z)) (√((2 * π) ^ 3) * (b z * B))
  have m := (measurable_continuation (fun x z hz => (hg x z hz).1)
    (by simpa only [he]) hz).aestronglyMeasurable (μ := volume)
  --> m : AEStronglyMeasurable (fun x => g x z) volume
  have n := (h₂.of_le m (b₀ z) fun x =>
    (hg x z hz).2.trans (mul_le_mul_of_nonneg_left (Complex.re_le_norm (β x)) (b₀ z))).hat
    ((h₁.const_mul (b z)).mono' m (.of_forall fun x => (hg x z hz).2))
  --> n : NormLe volume (hat fun x => g x z) (√((2 * π) ^ 3) * (b z * B))
  exact ⟨n.memLp.norm.ofReal, by simpa only [Complex.norm_real, norm_norm] using n.le⟩

/-- A linear inequality for bounded functions in the strip holds in `L²` too. -/
theorem normLe_sub_sum (h : StripL2 Y (fun _ => M) F) {N : ℕ} {c x : ℕ → ℝ} {t ε : ℝ} (hε : 0 ≤ ε)
    (hc : ∀ {M f}, Strip Y (fun _ => M) f → ‖f t - ∑ a ∈ .range N, c a * f (x a)‖ ≤ ε * M) :
    NormLe volume (fun r => F t r - ∑ a ∈ .range N, c a * F (x a) r) (ε * M) := by
  have hn (a) := (h.normLe (x a)).const_mul (le_refl ‖(c a : ℂ)‖)
  --> hn : ∀ (a : ℕ), NormLe volume (fun x_1 => ↑(c a) * F (x a) x_1) (‖↑(c a)‖ * M)
  have hs := NormLe.sum (s := .range N) fun a _ => hn a
  --> hs : NormLe volume (fun x_1 => ∑ i ∈ Finset.range N, ↑(c i) * F (x i) x_1) (∑ i ∈ Finset.range N, ‖↑(c i)‖ * M)
  have hm := h.measurable
  --> hm : ∀ (t : ℝ), Measurable (F t)
  refine .of_dual ((h.normLe t).sub hs).memLp (mul_nonneg hε (h.normLe t).nonneg) fun b hb => ?_
  --> b : ℝ;  hb : NormLe volume (fun r => F t r - ∑ a ∈ Finset.range N, ↑(c a) * F (x a) r) b
  --> ⊢ ‖∫ (x_1 : Space), (starRingEnd ℂ) (F t x_1 - ∑ a ∈ Finset.range N, ↑(c a) * F (x a) x_1) * (F t x_1 - ∑ a ∈ Finset.range N, ↑(c a) * F (x a) x_1)‖ ≤ b * (ε * M)
  refine (congrArg norm ?_).trans_le
    ((hc ((const h.pos (by fun_prop) hb.conjugate).pair h continuous_const)).trans
      (mul_left_comm ..).le)
  --> ⊢ … = (∫ (x_1 : Space), (starRingEnd ℂ) (F t x_1 - ∑ a ∈ Finset.range N, ↑(c a) * F (x a) x_1) * F t x_1) - ∑ a ∈ Finset.range N, ↑(c a) * ∫ (x_1 : Space), (starRingEnd ℂ) (F t x_1 - ∑ a ∈ Finset.range N, ↑(c a) * F (x a) x_1) * F (x a) x_1
  simp only [mul_sub,
    integral_sub (hb.conjugate.integrable_mul (h.normLe t)) (hb.conjugate.integrable_mul hs)]
  --> ⊢ (∫ (a : Space), (starRingEnd ℂ) (F t a - ∑ a_1 ∈ Finset.range N, ↑(c a_1) * F (x a_1) a) * F t a) - ∫ (a : Space), (starRingEnd ℂ) (F t a - ∑ a_1 ∈ Finset.range N, ↑(c a_1) * F (x a_1) a) * ∑ a_1 ∈ Finset.range N, ↑(c a_1) * F (x a_1) a = (∫ (a : Space), (starRingEnd ℂ) (F t a - ∑ a_1 ∈ Finset.range N, ↑(c a_1) * F (x a_1) a) * F t a) - …
  simp only [Finset.mul_sum, integral_finsetSum _ fun a _ => hb.conjugate.integrable_mul (hn a)]
  --> ⊢ … - ∑ i ∈ Finset.range N, ∫ (a : Space), … * (↑(c i) * F (x i) a) = …
  simp only [mul_left_comm (conj _), integral_const_mul]

end StripL2

/-! ### Paley and Wiener's theorem in `L²` -/

/-- `x / sinh x`. At `x = 2 Y Q`, it bounds the squared norm of the wave numbers beyond `Q`,
relative to the squared norm in a tube of width `Y`. -/
noncomputable def tubeGain (x : ℝ) : ℝ := x / sinh x

theorem tubeGain_pos (ha : 0 < a) : 0 < tubeGain a := div_pos ha (sinh_pos_iff.2 ha)

theorem mean_exp_inner (ω : Dir) (ha : a ≠ 0) : ∫ n, exp (a * ⟪ω.1, n⟫) ∂𝕊 = (tubeGain a)⁻¹ := by
  rw [← Complex.ofReal_inj, ← integral_complex_ofReal,
    integral_dir_inner (f := fun c => exp (a * c)) (by fun_prop), integral_height,
    intervalIntegral.integral_ofReal, intervalIntegral.integral_comp_mul_left exp ha, integral_exp,
    tubeGain, inv_div, sinh_eq, smul_eq_mul]
  --> ⊢ ↑(a⁻¹ * (rexp (a * 1) - rexp (a * -1))) / 2 = ↑((rexp a - rexp (-a)) / 2 / a)
  push_cast; /-> ⊢ (↑a)⁻¹ * (Complex.exp (↑a * 1) - Complex.exp (↑a * -1)) / 2 = (Complex.exp ↑a - Complex.exp (-↑a)) / 2 / ↑a -/ ring_nf

/-- The mean of a real exponential wave over the directions, `sinh a / a`, grows with `|a|`. -/
theorem mean_exp_inner_le (ω : Dir) {b : ℝ} (h : |a| ≤ |b|) :
    ∫ n, exp (a * ⟪ω.1, n⟫) ∂𝕊 ≤ ∫ n, exp (b * ⟪ω.1, n⟫) ∂𝕊 := by
  have i (a : ℝ) : Integrable (fun n : Dir => exp (a * ⟪ω.1, n⟫)) 𝕊 :=
    (integrable_dir (f := fun n => exp (a * ⟪ω.1, n⟫))).re
  have even := integral_dir_neg_smul (exp ⟪ω.1, ·⟫)
  --> even : ∀ (r : ℝ), ∫ (n : Dir), rexp ⟪↑ω, -r • ↑n⟫ ∂𝕊 = ∫ (n : Dir), rexp ⟪↑ω, r • ↑n⟫ ∂𝕊
  have le := integral_mono ((i a).fun_add (i (-a))) ((i b).fun_add (i (-b))) fun n => by
    --> n : Dir  ⊢ rexp (a * ⟪↑ω, ↑n⟫) + rexp (-a * ⟪↑ω, ↑n⟫) ≤ rexp (b * ⟪↑ω, ↑n⟫) + rexp (-b * ⟪↑ω, ↑n⟫)
    have : cosh (a * ⟪ω.1, n⟫) ≤ cosh (b * ⟪ω.1, n⟫) := by grw [cosh_le_cosh, abs_mul, abs_mul, h]
    simpa only [neg_mul, cosh_eq, div_le_div_iff_of_pos_right (two_pos (α := ℝ))] using this
  --> le : ∫ (x : Dir), rexp (a * ⟪↑ω, ↑x⟫) + rexp (-a * ⟪↑ω, ↑x⟫) ∂𝕊 ≤ ∫ (x : Dir), rexp (b * ⟪↑ω, ↑x⟫) + rexp (-b * ⟪↑ω, ↑x⟫) ∂𝕊
  simp only [inner_smul_right, integral_add (i _) (i _)] at even le
  --> even : ∀ (r : ℝ), ∫ (n : Dir), rexp (-r * ⟪↑ω, ↑n⟫) ∂𝕊 = ∫ (n : Dir), rexp (r * ⟪↑ω, ↑n⟫) ∂𝕊
  --> le : ∫ (a_1 : Dir), rexp (a * ⟪↑ω, ↑a_1⟫) ∂𝕊 + ∫ (a_1 : Dir), rexp (-a * ⟪↑ω, ↑a_1⟫) ∂𝕊 ≤ ∫ (a : Dir), rexp (b * ⟪↑ω, ↑a⟫) ∂𝕊 + ∫ (a : Dir), rexp (-b * ⟪↑ω, ↑a⟫) ∂𝕊
  linarith [even a, even b]

/-- A shift by an imaginary vector tilts the Fourier transform. -/
theorem StripL2.normLe_tilt {n : Dir} (h : StripL2 Y (fun _ => M) fun t x => f (x + t • n))
    (hi : Integrable f) :
    NormLe volume (fun q => exp (Y * ⟪q, n.1⟫) * hat f q) (√((2 * π) ^ 3) * M) := by
  have hc := continuous_hat hi
  --> hc : Continuous (hat f)
  set F := fun q : Space => exp (Y * ⟪q, n⟫) * hat f q
  --> ⊢ NormLe volume F (√((2 * π) ^ 3) * M)
  have hF : Continuous F := by fun_prop
  have cover := aecover_closedBall (μ := volume) (x := (0 : Space)) tendsto_id
  -- It is enough to bound the norm on each ball.
  --> cover : AECover volume atTop fun i => closedBall 0 (id i)
  suffices key : ∀ R, NormLe (volume.restrict (closedBall 0 R)) F (√((2 * π) ^ 3) * M) by
    --> key : ∀ (R : ℝ), NormLe (volume.restrict (closedBall 0 R)) F (√((2 * π) ^ 3) * M)
    have i := cover.integrable_of_integral_bounded_of_nonneg_ae _ (key · |>.integrable_sq)
      (.of_forall fun _ => sq_nonneg _) (.of_forall (key · |>.integral_le))
    --> i : Integrable (fun x => ‖F x‖ ^ 2) volume
    exact ⟨(memLp_two_iff_integrable_sq_norm hF.aestronglyMeasurable).2 i,
      le_of_tendsto' (cover.integral_tendsto_of_countably_generated i).sqrt (key · |>.le)⟩
  intro R
  --> R : ℝ
  have hK := isCompact_closedBall (0 : Space) R
  --> hK : IsCompact (closedBall 0 R)
  generalize closedBall (0 : Space) R = K at hK
  --> K : Set Space;  hK : IsCompact K  ⊢ NormLe (volume.restrict K) F (√((2 * π) ^ 3) * M)
  have int {E : Type} [NormedAddCommGroup E] (g : Space → E) (hg : Continuous g := by fun_prop) :=
    hg.continuousOn.integrableOn_compact (μ := volume) hK
  -- By duality, pair with a translate of `f`. That is entire in the shift, which we make imaginary.
  --> int : ∀ {E : Type} [inst : NormedAddCommGroup E] (g : Space → E), autoParam (Continuous g) normLe_tilt._auto_1_1 → IntegrableOn g K volume
  refine .of_dual ((memLp_two_iff_integrable_sq_norm (int F).1).2 (int _))
    (mul_nonneg (sqrt_nonneg _) (h.normLe 0).nonneg) fun b hb => ?_
  --> b : ℝ;  hb : NormLe (volume.restrict K) F b
  --> ⊢ ‖∫ (x : Space) in K, (starRingEnd ℂ) (F x) * F x‖ ≤ b * (√((2 * π) ^ 3) * M)
  have i := (int fun q => conj (F q)).integrable_indicator hK.measurableSet
  --> i : Integrable (K.indicator fun q => (starRingEnd ℂ) (F q)) volume
  let g (q : Space) (z : ℂ) := conj (F q) * (.exp (z * I * ⟪q, n⟫) * hat f q)
  refine (congrArg norm (by simp [g, F, -Complex.div_I])).trans_le
    ((Strip.norm_entire_le (G := fun z => ∫ q in K, g q z) (z := Y / I)
      (((const h.pos (continuous_hat i).measurable
        (((NormLe.indicator_iff hK.measurableSet).2 hb.conjugate).hat i)).pair h
        continuous_const).congr fun t => ?_)
      (fun z => ?_) (by simp [abs_of_pos h.pos])).trans_eq (by ring))
  --> t : ℝ
  --> ⊢ ∫ (x : Space), hat (K.indicator fun q => (starRingEnd ℂ) (F q)) x * f (x + t • ↑n) = ∫ (q : Space) in K, g q ↑t
  · rw [integral_hat_mul i (hi.comp_add_right _), ← integral_indicator hK.measurableSet]
    --> ⊢ ∫ (k : Space), K.indicator (fun q => (starRingEnd ℂ) (F q)) k * hat (fun t_1 => f (t_1 + t • ↑n)) k = ∫ (x : Space), K.indicator (fun q => g q ↑t) x ∂volume
    exact integral_congr_ae (.of_forall fun q => by
      --> q : Space  ⊢ (fun k => …) q = K.indicator (fun q => g q ↑t) q
      by_cases hq : q ∈ K <;>
        simp [g, hq, hat_comp_add, fourierWave, inner_smul_right, mul_right_comm])
  --> z : ℂ  ⊢ DifferentiableAt ℂ (fun z => ∫ (q : Space) in K, g q z) z
  exact (differentiableAt_integral_of_strip (g := g) (fun _ _ _ => by fun_prop)
    (fun _ => Continuous.measurable (by fun_prop))
    (continuous_parametric_integral_of_continuous (μ := volume) (f := fun z q => ‖g q z‖)
      (by fun_prop) hK)
    (fun z _ => ⟨_, int (‖g · z‖), .of_forall fun _ => le_rfl, le_rfl⟩) z (lt_add_one _)).1

variable (hi : Integrable f) (h : ∀ ω : Dir, StripL2 Y (fun _ => M) fun t x => f (x + t • ω))
include hi h

/-- **Paley and Wiener's theorem**: the transform of a function in a tube stays in `L²` under a
weight that grows exponentially. -/
theorem normLe_mul_hat {g : Space → ℂ} (hg : Measurable g)
    (le : ∀ q ≠ 0, ‖g q‖ ^ 2 ≤ a / tubeGain (2 * Y * ‖q‖)) :
    NormLe volume (fun q => g q * hat f q) (√a * (√((2 * π) ^ 3) * M)) := by
  have hc := continuous_hat hi
  -- Average the tilted norms over the direction of the imaginary shift.
  --> hc : Continuous (hat f)
  have tilt (n) := (h n).normLe_tilt hi
  --> tilt : ∀ (n : Dir), NormLe volume (fun q => ↑(rexp (Y * ⟪q, ↑n⟫)) * hat f q) (√((2 * π) ^ 3) * M)
  have all := NormLe.prod (μ := 𝕊) (F := fun p => exp (Y * ⟪p.2, p.1.1⟫) * hat f p.2) (by fun_prop)
    (integrable_const _) fun n => ⟨(tilt n).integrable_sq, (tilt n).integral_le⟩
  --> all : NormLe (𝕊.prod volume) (fun p => ↑(rexp (Y * ⟪p.2, ↑p.1⟫)) * hat f p.2) √(∫ (x : Dir), (√((2 * π) ^ 3) * M) ^ 2 ∂𝕊)
  refine (NormLe.of_sq_le (by fun_prop) (all.integrable_sq.integral_prod_right.const_mul a)
    ((volume.ae_ne 0).mono fun q hq => ?_) le_rfl).mono ?_
  --> q : Space;  hq : q ≠ 0
  --> ⊢ ‖g q * hat f q‖ ^ 2 ≤ a * ∫ (x : Dir), ‖↑(rexp (Y * ⟪(x, q).2, ↑(x, q).1⟫)) * hat f (x, q).2‖ ^ 2 ∂𝕊
  · obtain ⟨ω, hω⟩ := exists_dir q
    --> ω : Dir;  hω : ‖q‖ • ↑ω = q
    simp only [norm_mul, mul_pow, integral_mul_const]
    --> ⊢ ‖g q‖ ^ 2 * ‖hat f q‖ ^ 2 ≤ a * ((∫ (a : Dir), ‖↑(rexp (Y * ⟪q, ↑a⟫))‖ ^ 2 ∂𝕊) * ‖hat f q‖ ^ 2)
    grw [le q hq, div_eq_mul_inv, ← mean_exp_inner ω (by positivity [(h ω).pos])]
    --> ⊢ (a * ∫ (n : Dir), rexp (2 * Y * ‖q‖ * ⟪↑ω, ↑n⟫) ∂𝕊) * ‖hat f q‖ ^ 2 ≤ …
    simp only [Complex.norm_of_nonneg (exp_nonneg _), ← exp_nat_mul, mul_assoc, Nat.cast_ofNat,
      ← real_inner_smul_left ω.1 _ ‖q‖, hω, le_rfl]
  --> ⊢ √(∫ (x : Space), a * ∫ (x_1 : Dir), ‖↑(rexp (Y * ⟪(x_1, x).2, ↑(x_1, x).1⟫)) * hat f (x_1, x).2‖ ^ 2 ∂𝕊 ∂volume) ≤ √a * (√((2 * π) ^ 3) * M)
  · grw [integral_const_mul, sqrt_mul' _ (by positivity), ← integral_prod_symm _ all.integrable_sq,
      all.le, integral_const, probReal_univ, one_smul, sqrt_sq (tilt .up).nonneg]

/-- A function in a tube has an exponentially small norm beyond the wave number `Q`. -/
theorem normLe_hat_far {Q : ℝ} (hQ : 0 < Q) :
    NormLe volume ((ball 0 Q)ᶜ.indicator (hat f))
      (√(tubeGain (2 * Y * Q)) * (√((2 * π) ^ 3) * M)) := by
  have hY := (h .up).pos
  --> hY : 0 < Y
  refine (normLe_mul_hat hi h
    (measurable_one.indicator (measurableSet_ball (x := 0) (ε := Q)).compl) fun q hq => ?_).congr
    (by simp [Set.indicator])
  --> q : Space;  hq : q ≠ 0
  --> ⊢ ‖(ball 0 Q)ᶜ.indicator 1 q‖ ^ 2 ≤ tubeGain (2 * Y * Q) / tubeGain (2 * Y * ‖q‖)
  obtain near | far := lt_or_ge ‖q‖ Q
  --> near : ‖q‖ < Q
  · simpa [near] using by unfold tubeGain; /-> ⊢ 0 ≤ 2 * Y * Q / sinh (2 * Y * Q) / (2 * Y * ‖q‖ / sinh (2 * Y * ‖q‖)) -/ positivity
  --> far : Q ≤ ‖q‖
  grw [norm_indicator_le_norm_self, div_eq_mul_inv,
    ← inv_mul_le_iff₀ (tubeGain_pos (by positivity)), ← mean_exp_inner .up (by positivity),
    ← mean_exp_inner .up (by positivity)]
  --> ⊢ (∫ (n : Dir), rexp (2 * Y * Q * ⟪↑Dir.up, ↑n⟫) ∂𝕊) * ‖1 q‖ ^ 2 ≤ ∫ (n : Dir), rexp (2 * Y * ‖q‖ * ⟪↑Dir.up, ↑n⟫) ∂𝕊
  simpa using mean_exp_inner_le .up (by gcongr)

end Jellium.Math

end Jellium.Math.Approximation.Tube

section Jellium.Math.Approximation.Moments

/-!
# The integrals of Chebyshev's polynomials

With `Tₖ x = cos (k arccos x)`, the integral over `[-1, 1]` is `2 / (1 - k²)` for even `k`, and 0
for odd `k`. The numerics take their quadrature rules from the certificate, and test them against
these values.
-/

open MeasureTheory Real Finset
open Complex (I)
open scoped Shortcuts

namespace Jellium.Math

/-- The integral of the Chebyshev polynomial `Tₖ` over `[-1, 1]`. -/
noncomputable def chebyshevMoment (k : ℕ) : ℝ := if k % 2 = 0 then 2 / (1 - (k : ℝ) ^ 2) else 0

/-- The integrals of the Chebyshev polynomials. -/
theorem integral_cos_mul_arccos (k : ℕ) : ∫ x in -1..1, cos (k * arccos x) = chebyshevMoment k := …  -- left out, as it's proved elsewhere

end Jellium.Math

end Jellium.Math.Approximation.Moments

section Jellium.Math.Approximation.Fejer

/-!
# Polynomials on an interval

Chebyshev's nodes are explicit. So the checker can interpolate and integrate a polynomial with no
error at all, and expand it in Legendre polynomials.

The main statements are `IsPolynomial.chebyshev`, `IsPolynomial.fejer` and `IsPolynomial.expand`. As
elsewhere, `zonal l` is Legendre's polynomial with the mean square 1.
-/

open MeasureTheory Real Finset Numerics
open scoped Shortcuts Polynomial

noncomputable section

namespace Jellium.Math

/-- The mean over `[-1, 1]`. -/
def intervalMean (f : ℝ → ℝ) : ℝ := (∫ x in -1..1, f x) / 2

/-- `f` is a polynomial of degree at most `n`. -/
def IsPolynomial (n : ℕ) (f : ℝ → ℝ) : Prop := ∃ p : ℝ[X], p.natDegree ≤ n ∧ ∀ x, p.eval x = f x

variable {ι : Type*} {s : Finset ι} {f g : ℝ → ℝ} {n k N : ℕ} {x : ℝ}

theorem ofReal_intervalMean (f : ℝ → ℝ) : intervalMean f = ∫ x, (f x : ℂ) ∂heightMeasure := by
  rw [integral_height, intervalIntegral.integral_ofReal, intervalMean]; /-> ⊢ ↑((∫ (x : ℝ) in -1..1, f x) / 2) = ↑(∫ (x : ℝ) in -1..1, f x) / 2 -/ simp

theorem intervalMean_congr (h : ∀ x ∈ Set.Icc (-1) 1, f x = g x) :
    intervalMean f = intervalMean g :=
  congrArg (· / 2) (intervalIntegral.integral_congr (by rwa [Set.uIcc_of_le (by simp)]))

@[simp] theorem intervalMean_const (c : ℝ) : intervalMean (fun _ => c) = c := by
  norm_num [intervalMean]

theorem intervalMean_const_mul (c : ℝ) (f : ℝ → ℝ) :
    intervalMean (c * f ·) = c * intervalMean f := by
  rw [intervalMean, intervalIntegral.integral_const_mul, mul_div_assoc, intervalMean]

theorem intervalMean_comp_neg (f : ℝ → ℝ) : intervalMean (fun x => f (-x)) = intervalMean f := by
  simp [intervalMean]

theorem integral_eq_intervalMean (a b : ℝ) (f : ℝ → ℝ) :
    ∫ x in a..b, f x = (b - a) * intervalMean fun x => f ((a + b) / 2 + (b - a) / 2 * x) := by
  rw [intervalMean, ← mul_comm_div, ← smul_eq_mul, intervalIntegral.smul_integral_comp_add_mul]
  --> ⊢ ∫ (x : ℝ) in a..b, f x = ∫ (x : ℝ) in (a + b) / 2 + (b - a) / 2 * -1..(a + b) / 2 + (b - a) / 2 * 1, f x
  ring_nf

theorem intervalMean_comp_abs (hf : Continuous f := by fun_prop) :
    intervalMean (fun x => f |x|) = intervalMean fun x => f ((1 + x) / 2) := by
  have int := (hf.comp' continuous_abs).intervalIntegrable (μ := volume)
  --> int : ∀ (a b : ℝ), IntervalIntegrable (fun x => f |x|) volume a b
  rw [intervalMean, ← intervalIntegral.integral_add_adjacent_intervals (int _ (-0)) (int ..),
    ← intervalIntegral.integral_comp_neg]
  --> ⊢ ((∫ (x : ℝ) in 0..1, f |(-x)|) + ∫ (x : ℝ) in -0..1, f |x|) / 2 = intervalMean fun x => f ((1 + x) / 2)
  simp only [abs_neg, neg_zero, add_self_div_two, integral_eq_intervalMean, sub_zero, one_mul]
  --> ⊢ (intervalMean fun x => f |(0 + 1) / 2 + 1 / 2 * x|) = intervalMean fun x => f ((1 + x) / 2)
  exact intervalMean_congr fun x hx => congrArg f (by grind)

theorem intervalMean_sum {F : ι → ℝ → ℝ} (h : ∀ i, Continuous (F i) := by fun_prop) :
    intervalMean (∑ i ∈ s, F i ·) = ∑ i ∈ s, intervalMean (F i) := by
  rw [intervalMean, intervalIntegral.integral_finsetSum fun i _ => (h i).intervalIntegrable ..,
    sum_div]
  --> ⊢ ∑ i ∈ s, (∫ (x : ℝ) in -1..1, F i x) / 2 = ∑ i ∈ s, intervalMean (F i)
  rfl

theorem intervalMean_mul_sum (a : ι → ℝ) {F : ι → ℝ → ℝ} (hf : Continuous f := by fun_prop)
    (h : ∀ i, Continuous (F i) := by fun_prop) :
    intervalMean (fun x => f x * ∑ i ∈ s, a i * F i x) =
      ∑ i ∈ s, a i * intervalMean fun x => f x * F i x := by
  simp only [mul_sum, mul_left_comm (f _), ← intervalMean_const_mul]
  --> ⊢ (intervalMean fun x => ∑ x_1 ∈ s, a x_1 * (f x * F x_1 x)) = ∑ x ∈ s, intervalMean fun x_1 => a x * (f x_1 * F x x_1)
  exact intervalMean_sum

theorem intervalMean_zonal_mul (k l : ℕ) :
    intervalMean (fun x => zonal k x * zonal l x) = if k = l then 1 else 0 :=
  Complex.ofReal_injective
    (by push_cast [ofReal_intervalMean, integral_zonal_mul, apply_ite]; /-> ⊢ if k = l then (if k = l then 1 else 0) = 1 else (if k = l then 1 else 0) = 0 -/ grind)

/-! ### Chebyshev's nodes -/

/-- The discrete orthogonality of cosines. -/
theorem sum_share_mul_cos {i : ℕ} (hi : i < N) (hk : k < N) :
    ∑ b ∈ range N, sea_share N i b * cos (k * sea_angle N b) = if i = k then 1 else 0 := by
  have hN : (N : ℝ) ≠ 0 := mod_cast hi.ne_bot
  have key (j : ℤ) (hj : |j| < 2 * N) :
      ∑ b ∈ range N, cos (j * sea_angle N b) = if j = 0 then (N : ℝ) else 0 := by
    split_ifs with h
    --> h : j = 0  ⊢ ∑ b ∈ range N, cos (↑j * sea_angle N b) = ↑N
    · simp [h]
    --> h : ¬j = 0  ⊢ ∑ b ∈ range N, cos (↑j * sea_angle N b) = 0
    have := Polynomial.Chebyshev.sumZeroes_T_of_not_dvd fun d => h (Int.eq_zero_of_abs_lt_dvd d hj)
    --> this : Polynomial.Chebyshev.sumZeroes N (Polynomial.Chebyshev.T ℝ j) = 0
    refine .trans (sum_congr rfl fun b _ => ?_) ((mul_eq_zero.1 this).resolve_left (by positivity))
    --> b : ℕ;  x✝ : b ∈ range N
    --> ⊢ cos (↑j * sea_angle N b) = Polynomial.eval (cos ((2 * ↑b + 1) / (2 * ↑N) * π)) (Polynomial.Chebyshev.T ℝ j)
    rw [Polynomial.Chebyshev.T_real_cos, sea_angle]
    --> ⊢ cos (↑j * ((↑b + 0.5) * π / ↑N)) = cos (↑j * ((2 * ↑b + 1) / (2 * ↑N) * π))
    ring_nf
  have product (θ : ℝ) :
      cos (i * θ) * cos (k * θ) = (cos ((i + k : ℤ) * θ) + cos ((i - k : ℤ) * θ)) / 2 := by
    push_cast [add_mul, sub_mul, cos_add, cos_sub]; /-> ⊢ cos (↑i * θ) * cos (↑k * θ) = (cos (↑i * θ) * cos (↑k * θ) - sin (↑i * θ) * sin (↑k * θ) + (cos (↑i * θ) * cos (↑k * θ) + sin (↑i * θ) * sin (↑k * θ))) / 2 -/ ring
  simp only [sea_share, mul_assoc, ← mul_sum, product, ← sum_div, sum_add_distrib]
  --> ⊢ ↑(if i = 0 then 1 else 2) / ↑N * ((∑ x ∈ range N, cos (↑(↑i + ↑k) * sea_angle N x) + ∑ x ∈ range N, cos (↑(↑i - ↑k) * sea_angle N x)) / 2) = if i = k then 1 else 0
  rw [key _ (by grind), key _ (by grind)]
  --> ⊢ ↑(if i = 0 then 1 else 2) / ↑N * (((if ↑i + ↑k = 0 then ↑N else 0) + if ↑i - ↑k = 0 then ↑N else 0) / 2) = if i = k then 1 else 0
  split_ifs <;> first | omega | (push_cast; field)

/-- The nodes come in opposite pairs. -/
theorem sea_angle_opposite (h : k ∈ range N) : sea_angle N (N - (k + 1)) = π - sea_angle N k := by
  have : 0 < N := by grind
  push_cast [sea_angle, Nat.cast_sub (mem_range.1 h).nat_succ_le]
  --> ⊢ (↑N - (↑k + 1) + 0.5) * π / ↑N = π - (↑k + 0.5) * π / ↑N
  field

/-- For an even function, Fejér's rule needs only half of its nodes. -/
theorem sum_fejer_even (even : ∀ x, f (-x) = f x) :
    letI term (b) := sea_fejer (2 * N) b * f (cos (sea_angle (2 * N) b))
    2 * ∑ b ∈ range N, term b = ∑ b ∈ range (2 * N), term b := by
  rw [congrArg range (two_mul N), sum_range_add, two_mul, add_right_inj, eq_comm,
    ← sum_range_reflect]
  --> ⊢ ∑ j ∈ range N, sea_fejer (2 * N) (N + (N - 1 - j)) * f (cos (sea_angle (2 * N) (N + (N - 1 - j)))) = …
  refine sum_congr rfl fun b hb => ?_
  --> b : ℕ;  hb : b ∈ range N
  --> ⊢ sea_fejer (2 * N) (N + (N - 1 - b)) * f (cos (sea_angle (2 * N) (N + (N - 1 - b)))) = …
  simp +contextual [show N + (N - 1 - b) = 2 * N - (b + 1) by grind, sea_fejer, sea_share, even,
    sea_angle_opposite (show b ∈ range (2 * N) by grind), mul_sub, cos_nat_mul_pi_sub,
    ← Nat.even_iff]

namespace IsPolynomial

theorem const (c : ℝ) : IsPolynomial 0 fun _ => c := ⟨.C c, by simp⟩

theorem mono : IsPolynomial n f → n ≤ k → IsPolynomial k f
  | ⟨p, h, e⟩, le => ⟨p, h.trans le, e⟩

theorem congr (h : IsPolynomial n f) (e : ∀ x, f x = g x) : IsPolynomial n g := funext e ▸ h

theorem add : IsPolynomial n f → IsPolynomial k g → IsPolynomial (max n k) fun x => f x + g x
  | ⟨p, h, e⟩, ⟨q, h', e'⟩ => ⟨p + q, Polynomial.natDegree_add_le_of_le h h', by simp [e, e']⟩

theorem sub : IsPolynomial n f → IsPolynomial k g → IsPolynomial (max n k) fun x => f x - g x
  | ⟨p, h, e⟩, ⟨q, h', e'⟩ => ⟨p - q, Polynomial.natDegree_sub_le_of_le h h', by simp [e, e']⟩

theorem mul : IsPolynomial n f → IsPolynomial k g → IsPolynomial (n + k) fun x => f x * g x
  | ⟨p, h, e⟩, ⟨q, h', e'⟩ => ⟨p * q, Polynomial.natDegree_mul_le_of_le h h', by simp [e, e']⟩

theorem const_mul (h : IsPolynomial n f) (c : ℝ) : IsPolynomial n (c * f ·) :=
  ((const c).mul h).mono (by simp)

theorem pow (k : ℕ) : IsPolynomial n f → IsPolynomial (k * n) (f · ^ k)
  | ⟨p, h, e⟩ => ⟨p ^ k, Polynomial.natDegree_pow_le_of_le k h, by simp [e]⟩

theorem sum {F : ι → ℝ → ℝ} (h : ∀ i ∈ s, IsPolynomial n (F i)) :
    IsPolynomial n (∑ i ∈ s, F i ·) := by
  choose! p h e using h
  --> p : ι → ℝ[X];  h : ∀ i ∈ s, (p i).natDegree ≤ n
  --> e : ∀ i ∈ s, ∀ (x : ℝ), Polynomial.eval x (p i) = F i x
  exact ⟨_, Polynomial.natDegree_sum_le_of_forall_le s p h,
    fun x => (Polynomial.eval_finsetSum ..).trans (sum_congr rfl fun i hi => e i hi x)⟩

theorem linear (g : ℝ → ℝ) (h : ∀ x, (g 1 - g 0) * x + g 0 = g x := by intro; ring) :
    IsPolynomial 1 g :=
  ⟨_, Polynomial.natDegree_linear_le (a := g 1 - g 0) (b := g 0), by simpa using h⟩

theorem comp : IsPolynomial n f → IsPolynomial 1 g → IsPolynomial n fun x => f (g x) := by
  rintro ⟨p, h, e⟩ ⟨q, h', e'⟩
  --> p : ℝ[X];  h : p.natDegree ≤ n;  e : ∀ (x : ℝ), Polynomial.eval x p = f x;  q : ℝ[X]
  --> h' : q.natDegree ≤ 1;  e' : ∀ (x : ℝ), Polynomial.eval x q = g x
  exact ⟨p.comp q, Polynomial.natDegree_comp_le.trans (by nlinarith), by simp [e, e']⟩

theorem continuous : IsPolynomial n f → Continuous f
  | ⟨p, _, e⟩ => p.continuous.congr e

variable (h : IsPolynomial n f) (hn : n < N)
include h hn

/-! ### Exact rules for polynomials -/

/-- Any rule with enough nodes gives the Chebyshev series of a polynomial. -/
theorem chebyshev (le : N ≤ k) (hx : x ∈ Set.Icc (-1) 1) :
    f x = ∑ i ∈ range N,
      (∑ b ∈ range k, sea_share k i b * f (cos (sea_angle k b))) * cos (i * arccos x) := by
  obtain ⟨p, hp, e⟩ := h
  --> p : ℝ[X];  hp : p.natDegree ≤ n;  e : ∀ (x : ℝ), Polynomial.eval x p = f x
  have mem : p ∈ Polynomial.degreeLT ℝ N :=
    Polynomial.mem_degreeLT.2 (Polynomial.degree_le_natDegree.trans_lt (mod_cast hp.trans_lt hn))
  rw [← (Polynomial.Chebyshev.chebyshevTSequence ℝ).span_degreeLT (by simp), ← coe_range,
    Submodule.mem_span_image_finset_iff_exists_fun'] at mem
  --> mem : ∃ c, ∑ i ∈ range N, c i • ↑(Polynomial.Chebyshev.chebyshevTSequence ℝ) i = p
  obtain ⟨a, rfl⟩ := mem
  --> a : ℕ → ℝ;  hp : (∑ i ∈ range N, a i • ↑(Polynomial.Chebyshev.chebyshevTSequence ℝ) i).natDegree ≤ n
  --> e : ∀ (x : ℝ), Polynomial.eval x (∑ i ∈ range N, a i • ↑(Polynomial.Chebyshev.chebyshevTSequence ℝ) i) = f x
  have series (θ) : f (cos θ) = ∑ k ∈ range N, a k * cos (k * θ) := by
    simp [← e, Polynomial.eval_finsetSum, Polynomial.Chebyshev.chebyshevTSequence]
  refine (cos_arccos hx.1 hx.2 ▸ series (arccos x)).trans
    (sum_congr rfl fun i hi => congrArg (· * _) ?_)
  --> i : ℕ;  hi : i ∈ range N  ⊢ a i = ∑ b ∈ range k, sea_share k i b * f (cos (sea_angle k b))
  simp only [series, mul_sum, mul_left_comm (sea_share ..)]
  --> ⊢ a i = ∑ x ∈ range k, ∑ x_1 ∈ range N, a x_1 * (sea_share k i x * cos (↑x_1 * sea_angle k x))
  rw [sum_comm,
    sum_congr rfl fun k hk => by rw [← mul_sum, sum_share_mul_cos (by grind) (by grind)]]
  --> ⊢ a i = ∑ k ∈ range N, a k * if i = k then 1 else 0
  simp only [mul_boole, sum_ite_eq, hi, ite_true]

/-- A polynomial is its own interpolant. -/
theorem interpolate (hx : x ∈ Set.Icc (-1) 1) :
    f x = ∑ i ∈ range N,
      (∑ b ∈ range N, sea_share N i b * f (cos (sea_angle N b))) * cos (i * arccos x) :=
  h.chebyshev hn le_rfl hx

/-- **Fejér's rule** with `N` nodes is exact below the degree `N`. -/
theorem fejer : ∑ b ∈ range N, sea_fejer N b * f (cos (sea_angle N b)) = intervalMean f := by
  rw [intervalMean_congr fun _ => h.interpolate hn, intervalMean_sum]
  --> ⊢ … = ∑ i ∈ range N, intervalMean fun x => (∑ b ∈ range N, sea_share N i b * f (cos (sea_angle N b))) * cos (↑i * arccos x)
  simp only [intervalMean_const_mul]
  --> ⊢ … = ∑ x ∈ range N, (∑ b ∈ range N, sea_share N x b * f (cos (sea_angle N b))) * intervalMean fun x_1 => cos (↑x * arccos x_1)
  simp only [intervalMean, integral_cos_mul_arccos, sea_fejer, sum_mul, chebyshevMoment]
  --> ⊢ ∑ b ∈ range N, ∑ i ∈ range N, (sea_share N i b * if i % 2 = 0 then 1 / (1 - ↑i ^ 2) else 0) * f (cos (sea_angle N b)) = ∑ x ∈ range N, ∑ i ∈ range N, sea_share N x i * f (cos (sea_angle N i)) * ((if x % 2 = 0 then 2 / (1 - ↑x ^ 2) else 0) / 2)
  exact sum_comm.trans (sum_congr rfl fun _ _ => sum_congr rfl fun _ _ => by split_ifs <;> ring)

/-- A polynomial is the sum of its Legendre series. -/
theorem expand (hx : x ∈ Set.Icc (-1) 1) :
    f x = ∑ l ∈ range N, intervalMean (fun y => zonal l y * f y) * zonal l x := by
  obtain ⟨a, e⟩ : ∃ a : ℕ → ℝ, ∀ x ∈ Set.Icc (-1) 1, f x = ∑ l ∈ range N, a l * zonal l x := by
    choose! c hc using @exists_zonalSum_eq_cos N
    --> c : {k : ℕ} → ℕ → ℂ;  hc : ∀ {k : ℕ}, k < N → ∀ (θ : ℝ), zonalSum N c (cos θ) = ↑(cos (↑k * θ))
    refine ⟨fun l => ∑ i ∈ range N,
      (∑ b ∈ range N, sea_share N i b * f (cos (sea_angle N b))) * (@c i l).re, fun x hx => ?_⟩
    --> hx✝ : x✝ ∈ Set.Icc (-1) 1
    --> ⊢ f x = ∑ l ∈ range N, (fun l => ∑ i ∈ range N, (∑ b ∈ range N, sea_share N i b * f (cos (sea_angle N b))) * (c l).re) l * zonal l x
    simp only [h.interpolate hn hx, sum_mul _ _ (zonal _ _), mul_assoc]
    --> ⊢ ∑ i ∈ range N, … * cos (↑i * arccos x) = ∑ x_1 ∈ range N, ∑ x_2 ∈ range N, (∑ b ∈ range N, sea_share N x_2 b * f (cos (sea_angle N b))) * ((c x_1).re * zonal x_1 x)
    refine (sum_congr rfl fun i hi => ?_).trans sum_comm
    --> i : ℕ;  hi : i ∈ range N
    --> ⊢ … = ∑ y ∈ range N, (∑ b ∈ range N, sea_share N i b * f (cos (sea_angle N b))) * ((c y).re * zonal y x)
    rw [← mul_sum, ← Complex.ofReal_re (cos (i * _)), ← hc (mem_range.1 hi), cos_arccos hx.1 hx.2]
    --> ⊢ … * (zonalSum N c x).re = … * ∑ i_1 ∈ range N, (c i_1).re * zonal i_1 x
    simp [zonalSum]
  refine (e x hx).trans (sum_congr rfl fun l hl => ?_)
  --> l : ℕ;  hl : l ∈ range N  ⊢ a l * zonal l x = (intervalMean fun y => zonal l y * f y) * zonal l x
  rw [intervalMean_congr fun y hy => congrArg _ (e y hy), intervalMean_mul_sum]
  --> ⊢ a l * zonal l x = (∑ i ∈ range N, a i * intervalMean fun x => zonal l x * zonal i x) * zonal l x
  simp only [intervalMean_zonal_mul, mul_boole, sum_ite_eq, hl, ite_true]

/-- A polynomial is orthogonal to the Legendre polynomials of higher degrees. -/
theorem intervalMean_zonal_mul : intervalMean (fun x => zonal N x * f x) = 0 := by
  rw [intervalMean_congr fun y hy => congrArg _ (h.expand hn hy), intervalMean_mul_sum]
  --> ⊢ (∑ i ∈ range N, (intervalMean fun y => zonal i y * f y) * intervalMean fun x => zonal N x * zonal i x) = 0
  simp [Math.intervalMean_zonal_mul]

omit h hn

/-- The mean of a polynomial over one of its two variables is a polynomial in the other. -/
theorem intervalMean {F : ℝ → ℝ → ℝ} (h : ∀ y, IsPolynomial n (F · y))
    (h' : ∀ x, IsPolynomial k (F x)) : IsPolynomial n fun x => intervalMean (F x) :=
  (sum fun _ _ => (h _).const_mul _).congr fun x => (h' x).fejer k.lt_succ_self

theorem simpson : IsPolynomial 3 f → Math.intervalMean f = (f (-1) + 4 * f 0 + f 1) / 6 := by
  rintro ⟨p, h, e⟩
  --> p : ℝ[X];  h : p.natDegree ≤ 3;  e : ∀ (x : ℝ), Polynomial.eval x p = f x
  simp only [← funext e, p.eval_eq_sum_range' (Nat.lt_succ_of_le h)]
  --> ⊢ (Math.intervalMean fun x => ∑ i ∈ range (Nat.succ 3), p.coeff i * x ^ i) = (∑ i ∈ range (Nat.succ 3), p.coeff i * (-1) ^ i + 4 * ∑ i ∈ range (Nat.succ 3), p.coeff i * 0 ^ i + ∑ i ∈ range (Nat.succ 3), p.coeff i * 1 ^ i) / 6
  rw [intervalMean_sum]
  --> ⊢ (∑ i ∈ range (Nat.succ 3), Math.intervalMean fun x => p.coeff i * x ^ i) = …
  simp only [intervalMean_const_mul]
  --> ⊢ (∑ x ∈ range (Nat.succ 3), p.coeff x * Math.intervalMean fun x_1 => x_1 ^ x) = …
  simp only [Math.intervalMean, integral_pow, sum_range_succ, sum_range_zero]
  ring

end IsPolynomial

theorem isPolynomial_legendre (l : ℕ) : IsPolynomial l (legendre l) :=
  Math.exists_gegenbauer_polynomial 0 l

theorem isPolynomial_zonal (l : ℕ) : IsPolynomial l (zonal l) :=
  (isPolynomial_legendre l).const_mul _

end Jellium.Math

end

end Jellium.Math.Approximation.Fejer

section Jellium.Math.Approximation.Slow

/-!
# Functions whose derivatives are all at most 1

The spherical Bessel functions are of this kind, so their Taylor series converge quickly.

The remainder after `n` terms is at most `|h| ^ n / n!`, whatever the degree and the centre
(`IsSlow.abs_sub_sum_le`).
-/

open Real Finset
open scoped Shortcuts Nat

namespace Jellium.Math

/-- Derivative `k` of the spherical Bessel function of degree `l`. -/
noncomputable def besselSlope : (k l : ℕ) → ℝ → ℝ
  | 0, l, x => bessel l x
  | k + 1, l, x => (l * besselSlope k (l - 1) x - (l + 1) * besselSlope k (l + 1) x) / (2 * l + 1)

/-- `D k` is derivative `k` of a function, and is at most 1. -/
def IsSlow (D : ℕ → ℝ → ℝ) : Prop := ∀ k x, HasDerivAt (D k) (D (k + 1) x) x ∧ |D k x| ≤ 1

variable {D : ℕ → ℝ → ℝ}

/-- All derivatives of a spherical Bessel function are at most 1. -/
theorem isSlow_bessel (l : ℕ) : IsSlow (besselSlope · l) := fun k x => by
  --> ⊢ HasDerivAt ((fun x => besselSlope x l) k) ((fun x => besselSlope x l) (k + 1) x) x ∧ |(fun x => besselSlope x l) k x| ≤ 1
  induction k generalizing l with
  | zero =>
    --> ⊢ HasDerivAt ((fun x => besselSlope x l) 0) ((fun x => besselSlope x l) (0 + 1) x) x ∧ |(fun x => besselSlope x l) 0 x| ≤ 1
    refine ⟨((hasDerivAt_pow l x).mul (hasDerivAt_besselRed l x)).congr_deriv ?_, by
      --> ⊢ |(fun x => besselSlope x l) 0 x| ≤ 1
      simpa [besselSlope] using (hasExpType_bessel one_pos (le_refl |1|) l).norm_le x⟩
    --> ⊢ ↑l * x ^ (l - 1) * besselRed l x + x ^ l * (-x * besselRed (l + 1) x) = (fun x => besselSlope x l) (0 + 1) x
    obtain _ | l := l
    --> ⊢ ↑0 * x ^ (0 - 1) * besselRed 0 x + x ^ 0 * (-x * besselRed (0 + 1) x) = (fun x => besselSlope x 0) (0 + 1) x
    · simp [besselSlope, bessel]
    --> ⊢ ↑(l + 1) * x ^ (l + 1 - 1) * besselRed (l + 1) x + x ^ (l + 1) * (-x * besselRed (l + 1 + 1) x) = (fun x => besselSlope x (l + 1)) (0 + 1) x
    · push_cast [besselSlope, bessel, besselRed_recurrence l]; /-> ⊢ (↑l + 1) * x ^ l * besselRed (l + 1) x + … = ((↑l + 1) * (x ^ l * ((2 * ↑l + 3) * besselRed (l + 1) x - x ^ 2 * besselRed (l + 2) x)) - (↑l + 1 + 1) * (x ^ (l + 1 + 1) * besselRed (l + 1 + 1) x)) / (2 * (↑l + 1) + 1) -/ field
  | succ k ih =>
    --> ih : ∀ (l : ℕ), HasDerivAt ((fun x => besselSlope x l) k) ((fun x => besselSlope x l) (k + 1) x) x ∧ |(fun x => besselSlope x l) k x| ≤ 1
    --> ⊢ HasDerivAt ((fun x => besselSlope x l) (k + 1)) ((fun x => besselSlope x l) (k + 1 + 1) x) x ∧ |(fun x => besselSlope x l) (k + 1) x| ≤ 1
    refine ⟨(((ih _).1.const_mul _).sub ((ih _).1.const_mul _)).div_const _, ?_⟩
    --> ⊢ |(fun x => besselSlope x l) (k + 1) x| ≤ 1
    dsimp only [besselSlope] at ih ⊢
    --> ih : ∀ (l : ℕ), HasDerivAt (besselSlope k l) ((↑l * besselSlope k (l - 1) x - (↑l + 1) * besselSlope k (l + 1) x) / (2 * ↑l + 1)) x ∧ |besselSlope k l x| ≤ 1
    --> ⊢ |(↑l * besselSlope k (l - 1) x - (↑l + 1) * besselSlope k (l + 1) x) / (2 * ↑l + 1)| ≤ 1
    grw [abs_div, abs_sub, abs_mul, abs_mul, (ih _).2, (ih _).2]
    --> ⊢ (|↑l| * 1 + |↑l + 1| * 1) / |2 * ↑l + 1| ≤ 1
    exact div_le_one_of_le₀ (by norm_cast; omega) (abs_nonneg _)

/-- Taylor's theorem. -/
theorem IsSlow.abs_sub_sum_le (hD : IsSlow D) (n : ℕ) (x h : ℝ) :
    |D 0 (x + h) - ∑ k ∈ range n, D k x / k ! * h ^ k| ≤ |h| ^ n / n ! := by
  induction n generalizing D h with
  --> ⊢ |D 0 (x + h) - ∑ k ∈ range 0, D k x / ↑k ! * h ^ k| ≤ |h| ^ 0 / ↑0!
  | zero => simpa using (hD 0 _).2
  | succ n ih =>
    -- Integrate the bound for the derivative.
    --> ih : ∀ {D : ℕ → ℝ → ℝ}, IsSlow D → ∀ (h : ℝ), |D 0 (x + h) - ∑ k ∈ range n, D k x / ↑k ! * h ^ k| ≤ |h| ^ n / ↑n !
    --> ⊢ |D 0 (x + h) - ∑ k ∈ range (n + 1), D k x / ↑k ! * h ^ k| ≤ |h| ^ (n + 1) / ↑(n + 1)!
    have hc : Continuous (D 1) := Differentiable.continuous fun x => (hD 1 x).1.differentiableAt
    have := intervalIntegral.norm_integral_le_abs_of_norm_le (E := ℝ) (a := 0) (b := h)
      (μ := MeasureTheory.volume) (.of_forall (ih (D := fun k => D (k + 1)) fun _ => hD _))
      (Continuous.intervalIntegrable (by fun_prop) ..)
    --> this : ‖∫ (t : ℝ) in 0..h, D (0 + 1) (x + t) - ∑ k ∈ range n, D (k + 1) x / ↑k ! * t ^ k‖ ≤ |∫ (t : ℝ) in 0..h, |t| ^ n / ↑n !|
    rw [intervalIntegral.integral_sub, intervalIntegral.integral_finsetSum fun _ _ => ?_,
      intervalIntegral.integral_eq_sub_of_hasDerivAt fun t _ => (hD 0 _).1.comp_const_add x t,
      intervalIntegral.abs_intervalIntegral_eq, MeasureTheory.integral_div] at this
    any_goals exact Continuous.intervalIntegrable (by fun_prop) ..
    --> this : ‖D 0 (x + h) - D 0 (x + 0) - ∑ i ∈ range n, ∫ (x_1 : ℝ) in 0..h, D (i + 1) x / ↑i ! * x_1 ^ i‖ ≤ |(∫ (a : ℝ) in Set.uIoc 0 h, |a| ^ n ∂volume) / ↑n !|
    have e := integral_pow_abs_sub_uIoc (a := 0) (b := h) n
    --> e : ∫ (x : ℝ) in Set.uIoc 0 h, |x - 0| ^ n = |h - 0| ^ (n + 1) / (↑n + 1)
    simp only [sub_zero] at e
    --> e : ∫ (x : ℝ) in Set.uIoc 0 h, |x| ^ n = |h| ^ (n + 1) / (↑n + 1)
    rw [e, abs_of_nonneg (by positivity)] at this
    --> this : … ≤ |h| ^ (n + 1) / (↑n + 1) / ↑n !
    simpa [sum_range_succ', Nat.factorial_succ, div_div, sub_add_eq_sub_sub_swap,
      div_mul_eq_mul_div, mul_div_assoc'] using this

end Jellium.Math

end Jellium.Math.Approximation.Slow

section Jellium.Math.Approximation.Zigzag

/-!
# Spreading the nodes of a rule

Gauss's nodes crowd at the ends, which is wasteful for a function that extends to a thin strip. If
we spread them with the arcsine of Kosloff and Tal-Ezer, we need a third fewer.

So we substitute `r = R arcsin (α cos θ)`, where `α` is a little less than 1.

## Main statement

* `HasExpType.comp_zigzag`: if `g` has the bandwidth `B` in `r`, then `r² g r dr / dθ` has the
  bandwidth `B R` in `θ`.
-/

open Real Metric
open scoped Shortcuts

namespace Jellium.Math

variable {α η B N M R : ℝ} {g : ℝ → ℂ}

theorem norm_cos_sq_add (z : ℂ) : ‖z.cos‖ ^ 2 + ‖z.sin‖ ^ 2 = cosh (2 * z.im) := by
  simp [← Complex.cos_sub_pi_div_two, Complex.sq_norm, Complex.normSq_apply, cos_re_im, ← sq,
    cos_sub_pi_div_two, sin_sub_pi_div_two, mul_pow, cosh_two_mul, cos_sq']
  --> ⊢ (1 - sin z.re ^ 2) * cosh z.im ^ 2 + sin z.re ^ 2 * sinh z.im ^ 2 + (sin z.re ^ 2 * cosh z.im ^ 2 + (1 - sin z.re ^ 2) * sinh z.im ^ 2) = cosh z.im ^ 2 + sinh z.im ^ 2
  ring

theorem hasDerivAt_arcsin_mul {t : ℝ} (h : |α * t| < 1) :
    HasDerivAt (fun t => arcsin (α * t)) (α / √(1 - (α * t) ^ 2)) t :=
  ((hasDerivAt_arcsin (abs_lt.1 h).1.ne' (abs_lt.1 h).2.ne).comp t
    (hasDerivAt_const_mul α)).congr_deriv (one_div_mul_eq_div ..)

/-- In the strip, `α cos z` stays in the unit disc, away from the branch points of the arcsine. -/
theorem norm_bent_lt (hα : α ^ 2 * cosh (2 * η) = 1) {z : ℂ} (hz : |z.im| < η) :
    ‖α * z.sin‖ ^ 2 < 1 - ‖α * z.cos‖ ^ 2 ∧ ‖α * z.cos‖ < 1 := by
  refine (and_iff_left_of_imp fun h => ?_).2 ?_
  --> h : ‖↑α * Complex.sin z‖ ^ 2 < 1 - ‖↑α * Complex.cos z‖ ^ 2  ⊢ ‖↑α * Complex.cos z‖ < 1
  · exact (sq_lt_one_iff₀ (norm_nonneg _)).1 (sub_pos.1 ((sq_nonneg _).trans_lt h))
  --> ⊢ ‖↑α * Complex.sin z‖ ^ 2 < 1 - ‖↑α * Complex.cos z‖ ^ 2
  simp only [lt_sub_iff_add_lt', norm_mul, mul_pow, ← mul_add, norm_cos_sq_add, Complex.norm_real,
    norm_eq_abs, sq_abs, ← hα]
  --> ⊢ α ^ 2 * cosh (2 * z.im) < α ^ 2 * cosh (2 * η)
  exact mul_lt_mul_of_pos_left (by simpa using hz.trans_le (le_abs_self η))
    (pos_of_mul_pos_left (hα ▸ one_pos) (cosh_pos _).le)

/-- `arcsin (α cos θ)` is a smoothed zigzag, whose slope is at most 1 in a whole strip. -/
theorem exists_zigzag (hη : 0 < η) (hα : α ^ 2 * cosh (2 * η) = 1) :
    ∃ A V : ℂ → ℂ,
      (∀ θ : ℝ, A θ = arcsin (α * cos θ) ∧ V θ = (α / √(1 - (α * cos θ) ^ 2) * sin θ : ℝ)) ∧
      ∀ z : ℂ, |z.im| < η → HasDerivAt A (-V z) z ∧ DifferentiableAt ℂ V z ∧ ‖V z‖ ≤ 1 := by
  -- In the unit disc, the arcsine is a primitive of `1 / √(1 - w²)`.
  have root {w : ℂ} (hw : ‖w‖ < 1) : DifferentiableAt ℂ (fun w : ℂ => (1 - w ^ 2) ^ (-2⁻¹ : ℂ)) w :=
    .cpow_const (by fun_prop) (Complex.ball_one_subset_slitPlane (by simpa))
  obtain ⟨P, start, hP⟩ := (DifferentiableOn.isExactOn_ball fun _ hw =>
    (root (mem_ball_zero_iff.1 hw)).differentiableWithinAt).with_val_at α (arcsin α)
  --> P : ℂ → ℂ;  start : P ↑α = ↑(arcsin α);  hP : ∀ x ∈ ball 0 1, HasDerivAt P ((1 - x ^ 2) ^ (-2⁻¹)) x
  let V (z : ℂ) := (1 - (α * z.cos) ^ 2) ^ (-2⁻¹ : ℂ) * (α * z.sin)
  have slope (z : ℂ) (hz : |z.im| < η) : HasDerivAt (fun z : ℂ => P (α * z.cos)) (-V z) z :=
    ((hP _ (mem_ball_zero_iff.2 (norm_bent_lt hα hz).2)).comp z
      (z.hasDerivAt_cos.const_mul _)).congr_deriv (by ring)
  have lt (θ : ℝ) : |α * cos θ| < 1 := mod_cast (norm_bent_lt (z := θ) hα (by simpa)).2
  have real (θ : ℝ) : V θ = (α / √(1 - (α * cos θ) ^ 2) * sin θ : ℝ) := by
    push_cast [V, sqrt_eq_rpow, Complex.cpow_neg, one_div,
      Complex.ofReal_cpow (sub_pos.2 ((sq_lt_one_iff_abs_lt_one _).2 (lt θ))).le]
    --> ⊢ ((1 - (↑α * Complex.cos ↑θ) ^ 2) ^ 2⁻¹)⁻¹ * (↑α * Complex.sin ↑θ) = ↑α / (1 - (↑α * Complex.cos ↑θ) ^ 2) ^ 2⁻¹ * Complex.sin ↑θ
    ring
  -- For real angles it agrees with the real arcsine, since their derivatives do.
  have same (θ : ℝ) := ((slope θ (by simpa)).comp_ofReal.fun_sub
    ((hasDerivAt_arcsin_mul (lt θ)).comp θ (hasDerivAt_cos θ)).ofReal_comp).congr_deriv
    (g' := 0) (by simp [real])
  --> same : ∀ (θ : ℝ), HasDerivAt (fun i => P (↑α * Complex.cos ↑i) - ↑(((fun t => arcsin (α * t)) ∘ cos) i)) 0 θ
  refine ⟨_, V, fun θ => ⟨?_, real θ⟩, fun z hz =>
    ⟨slope z hz, ((root (norm_bent_lt hα hz).2).comp z (z.differentiableAt_cos.const_mul _)).mul
      (z.differentiableAt_sin.const_mul _), ?_⟩⟩
  --> θ : ℝ  ⊢ P (↑α * Complex.cos ↑θ) = ↑(arcsin (α * cos θ))
  · simpa [start, sub_eq_zero] using
      is_const_of_deriv_eq_zero (fun θ => (same θ).differentiableAt) (fun θ => (same θ).deriv) θ 0
  --> z : ℂ;  hz : |z.im| < η  ⊢ ‖V z‖ ≤ 1
  · rw [← sq_le_one_iff₀ (norm_nonneg _), norm_mul, mul_pow, ← norm_pow, Complex.cpow_neg, inv_pow,
      Complex.cpow_ofNat_inv_pow, norm_inv]
    --> ⊢ ‖1 - (↑α * Complex.cos z) ^ 2‖⁻¹ * ‖↑α * Complex.sin z‖ ^ 2 ≤ 1
    exact inv_mul_le_one_of_le₀ ((norm_bent_lt hα hz).1.le.trans
      (le_of_eq_of_le (by rw [norm_one, norm_pow]) (norm_sub_norm_le ..))) (norm_nonneg _)

/-- The growth of a radial integrand `r² g r dr`, after the substitution
`r = R arcsin (α cos θ)`. -/
theorem HasExpType.comp_zigzag (hg : HasExpType (R * η) B M g) (hB : 0 ≤ B) (hR : 0 < R)
    (hη : 0 < η) (hα : α ^ 2 * cosh (2 * η) = 1) (le : ∀ θ, |R * arcsin (α * cos θ)| ≤ N) :
    HasExpType η (B * R) ((N + R * η) ^ 2 * M * R) fun θ => (R * arcsin (α * cos θ) : ℝ) ^ 2 *
      g (R * arcsin (α * cos θ)) * (R * (α / √(1 - (α * cos θ) ^ 2)) * sin θ : ℝ) := by
  obtain ⟨⟨G, he, hG⟩, A, V, real, hA⟩ := And.intro hg.extension (exists_zigzag hη hα)
  --> G : ℂ → ℂ;  he : ∀ (x : ℝ), G ↑x = g x
  --> hG : ∀ (z : ℂ), |z.im| < R * η → DifferentiableAt ℂ G z ∧ ‖G z‖ ≤ M * rexp (B * |z.im|);  A V : ℂ → ℂ
  --> real : ∀ (θ : ℝ), A ↑θ = ↑(arcsin (α * cos θ)) ∧ V ↑θ = ↑(α / √(1 - (α * cos θ) ^ 2) * sin θ)
  --> hA : ∀ (z : ℂ), |z.im| < η → HasDerivAt A (-V z) z ∧ DifferentiableAt ℂ V z ∧ ‖V z‖ ≤ 1
  refine ⟨hη, fun z => (R * A z) ^ 2 * G (R * A z) * (R * V z), fun θ => ?_, fun z hz => ?_⟩
  --> θ : ℝ  ⊢ (fun z => (↑R * A z) ^ 2 * G (↑R * A z) * (↑R * V z)) ↑θ = …
  · simp only [real, ← Complex.ofReal_mul, he, mul_assoc]
  -- The slope is at most `R`, so the radius stays within `R |Im z|` of a real one.
  --> z : ℂ;  hz : |z.im| < η
  --> ⊢ DifferentiableAt ℂ (fun z => (↑R * A z) ^ 2 * G (↑R * A z) * (↑R * V z)) z ∧ ‖(fun z => (↑R * A z) ^ 2 * G (↑R * A z) * (↑R * V z)) z‖ ≤ (N + R * η) ^ 2 * M * R * rexp (B * R * |z.im|)
  have size := (Complex.norm_of_nonneg hR.le).le
  --> size : ‖↑R‖ ≤ R
  have near := norm_mul_le_of_le size <| Convex.norm_image_sub_le_of_norm_hasDerivWithin_le
    (fun w hw => (hA w (abs_im_lt_of_mem_ball hw)).1.hasDerivWithinAt)
    (fun w hw => (norm_neg _).trans_le (hA w (abs_im_lt_of_mem_ball hw)).2.2) (convex_ball ..)
    (mem_ball_self hη) (mem_ball_re hz)
  --> near : ‖↑R * (A z - A ↑z.re)‖ ≤ R * (1 * ‖z - ↑z.re‖)
  rw [(real _).1, mul_sub, ← Complex.ofReal_mul, one_mul, ← dist_eq_norm z,
    Complex.dist_of_re_eq (by rfl), Complex.ofReal_im, dist_0_eq_abs] at near
  --> near : ‖↑R * A z - ↑(R * arcsin (α * cos z.re))‖ ≤ R * |z.im|
  have im : |(R * A z).im| ≤ R * |z.im| := by simpa using (Complex.abs_im_le_norm _).trans near
  obtain ⟨⟨dG, leG⟩, dA, dV, leV⟩ := And.intro (hG _ (im.trans_lt (by gcongr))) (hA z hz)
  --> dG : DifferentiableAt ℂ G (↑R * A z);  leG : ‖G (↑R * A z)‖ ≤ M * rexp (B * |(↑R * A z).im|)
  --> dA : HasDerivAt A (-V z) z;  dV : DifferentiableAt ℂ V z;  leV : ‖V z‖ ≤ 1
  replace dA := dA.differentiableAt.const_mul (R : ℂ)
  --> dA : DifferentiableAt ℂ (fun y => ↑R * A y) z
  refine ⟨((dA.pow 2).mul (dG.comp z dA)).mul (dV.const_mul _), ?_⟩
  --> ⊢ ‖(fun z => (↑R * A z) ^ 2 * G (↑R * A z) * (↑R * V z)) z‖ ≤ (N + R * η) ^ 2 * M * R * rexp (B * R * |z.im|)
  have := hg.nonneg
  --> this : 0 ≤ M
  have far : ‖R * A z‖ ≤ N + R * η := (norm_le_insert' _ _).trans
    (add_le_add ((Complex.norm_real _).trans_le (le _)) (near.trans (by gcongr)))
  grw [norm_mul, norm_mul, norm_pow, norm_mul_le_of_le size leV, leG, im, far]
  --> ⊢ (N + R * η) ^ 2 * (M * rexp (B * (R * |z.im|))) * (R * 1) ≤ (N + R * η) ^ 2 * M * R * rexp (B * R * |z.im|)
  exact le_of_eq (by ring_nf)

end Jellium.Math

end Jellium.Math.Approximation.Zigzag

section Jellium.Math.Approximation.Circle

/-!
# An entire function from samples on a circle

The discrete Fourier transform of `N` samples gives the first `N` Taylor coefficients, up to the
later ones. A crude bound on a much larger circle makes those negligible. So the samples give a
polynomial that is accurate on their whole disc, and we need no derivatives.
-/

open Finset Real
open scoped Shortcuts

namespace Jellium.Math

variable {N k : ℕ} {M ρ R t δ : ℝ} {φ : ℂ → ℂ} {c u v ω : ℂ}

/-- Taylor's formula, with Cauchy's estimate of the rest. -/
theorem exists_taylor_le (hφ : Differentiable ℂ φ) (hρ : 0 < ρ) (hR : ρ < R)
    (hM : ∀ z ∈ Metric.sphere c R, ‖φ z‖ ≤ M) (N : ℕ) :
    ∃ a : ℕ → ℂ, ∀ u : ℂ,
      ‖u‖ ≤ 1 → ‖φ (c + ρ * u) - ∑ n ∈ range N, a n * u ^ n‖ ≤ M * (ρ / R) ^ N / (1 - ρ / R) := by
  have R₀ := hρ.trans hR
  --> R₀ : 0 < R
  have q := (div_lt_one R₀).2 hR
  --> q : ρ / R < 1
  have cauchy (n) :=
    Complex.norm_iteratedDeriv_le_of_forall_mem_sphere_norm_le n R₀ hφ.diffContOnCl hM
  --> cauchy : ∀ (n : ℕ), ‖iteratedDeriv n φ c‖ ≤ ↑n.factorial * M / R ^ n
  refine ⟨fun n => iteratedDeriv n φ c / n.factorial * ρ ^ n, fun u hu => ?_⟩
  --> u : ℂ;  hu : ‖u‖ ≤ 1
  --> ⊢ ‖φ (c + ↑ρ * u) - ∑ n ∈ range N, (fun n => iteratedDeriv n φ c / ↑n.factorial * ↑ρ ^ n) n * u ^ n‖ ≤ M * (ρ / R) ^ N / (1 - ρ / R)
  grw [norm_sub_rev, norm_sub_le_of_geometric_bound_of_hasSum (C := M) q (fun n => ?_)
    ((Complex.hasSum_taylorSeries_of_entire hφ c _).congr_fun fun n => ?_)]
  --> n : ℕ  ⊢ ‖(fun n => iteratedDeriv n φ c / ↑n.factorial * ↑ρ ^ n) n * u ^ n‖ ≤ M * (ρ / R) ^ n
  · simp only [norm_mul, norm_div, norm_pow, Complex.norm_natCast, Complex.norm_of_nonneg hρ.le]
    --> ⊢ ‖iteratedDeriv n φ c‖ / ↑n.factorial * ρ ^ n * ‖u‖ ^ n ≤ M * (ρ / R) ^ n
    grw [hu, cauchy, one_pow, div_pow]
    --> ⊢ ↑n.factorial * M / R ^ n / ↑n.factorial * ρ ^ n * 1 ≤ M * (ρ ^ n / R ^ n)
    exact le_of_eq (by field_simp)
  --> n : ℕ  ⊢ … = (↑n.factorial)⁻¹ • (c + ↑ρ * u - c) ^ n • iteratedDeriv n φ c
  · simp only [add_sub_cancel_left, smul_eq_mul]; /-> ⊢ iteratedDeriv n φ c / ↑n.factorial * ↑ρ ^ n * u ^ n = (↑n.factorial)⁻¹ * ((↑ρ * u) ^ n * iteratedDeriv n φ c) -/ ring

/-- The values of a polynomial at the roots of unity give its coefficients. -/
theorem mul_coeff_eq_sum (hω : IsPrimitiveRoot ω N) (a : ℕ → ℂ) (hk : k < N) :
    N * a k = ∑ j ∈ range N, (∑ n ∈ range N, a n * (ω ^ j) ^ n) / (ω ^ k) ^ j := by
  have ω₀ := pow_ne_zero k (hω.ne_zero hk.ne_bot)
  --> ω₀ : ω ^ k ≠ 0
  simp only [sum_div]
  --> ⊢ ↑N * a k = ∑ x ∈ range N, ∑ i ∈ range N, a i * (ω ^ x) ^ i / (ω ^ k) ^ x
  rw [sum_comm, sum_eq_single_of_mem k (mem_range.2 hk) fun n hn ne => ?_]
  --> ⊢ ↑N * a k = ∑ x ∈ range N, a k * (ω ^ x) ^ k / (ω ^ k) ^ x
  · simp only [pow_right_comm ω _ k, mul_div_assoc, ← div_pow, div_self ω₀]; /-> ⊢ ↑N * a k = ∑ x ∈ range N, a k * 1 ^ x -/ simp
  --> n : ℕ;  hn : n ∈ range N;  ne : n ≠ k  ⊢ ∑ x ∈ range N, a n * (ω ^ x) ^ n / (ω ^ k) ^ x = 0
  · simp only [pow_right_comm ω _ n, mul_div_assoc, ← div_pow, ← mul_sum]
    --> ⊢ a n * ∑ i ∈ range N, (ω ^ n / ω ^ k) ^ i = 0
    rw [geom_sum_eq fun h => ne (hω.pow_inj (mem_range.1 hn) hk (eq_of_div_eq_one h)), div_pow,
      pow_right_comm, pow_right_comm ω k, hω.pow_eq_one]
    --> ⊢ a n * ((1 ^ n / 1 ^ k - 1) / (ω ^ n / ω ^ k - 1)) = 0
    simp

/-- **The error of the polynomial through the samples.** These lie on the circle of radius `ρ` about
`c`, and `b` is their discrete Fourier transform. `M` bounds `φ` on the larger circle of radius
`R`. -/
theorem norm_sub_interpolant_le (hφ : Differentiable ℂ φ) (hρ : 0 < ρ) (hR : ρ < R)
    (hM : ∀ z ∈ Metric.sphere c R, ‖φ z‖ ≤ M) (hω : N ≠ 0 → IsPrimitiveRoot ω N) {b : ℕ → ℂ}
    (hb : ∀ k < N, N * b k = ∑ j ∈ range N, φ (c + ρ * ω ^ j) / (ω ^ k) ^ j) (hu : ‖u‖ ≤ 1) :
    ‖φ (c + ρ * u) - ∑ k ∈ range N, b k * u ^ k‖ ≤ (N + 1) * (M * (ρ / R) ^ N / (1 - ρ / R)) := by
  obtain ⟨a, rest⟩ := exists_taylor_le hφ hρ hR hM N
  --> a : ℕ → ℂ
  --> rest : ∀ (u : ℂ), ‖u‖ ≤ 1 → ‖φ (c + ↑ρ * u) - ∑ n ∈ range N, a n * u ^ n‖ ≤ M * (ρ / R) ^ N / (1 - ρ / R)
  generalize M * (ρ / R) ^ N / (1 - ρ / R) = ε at *
  --> ε : ℝ;  rest : ∀ (u : ℂ), ‖u‖ ≤ 1 → ‖φ (c + ↑ρ * u) - ∑ n ∈ range N, a n * u ^ n‖ ≤ ε
  --> ⊢ ‖φ (c + ↑ρ * u) - ∑ k ∈ range N, b k * u ^ k‖ ≤ (↑N + 1) * ε
  have total {f : ℕ → ℂ} (h : ∀ k < N, ‖f k‖ ≤ ε) : ‖∑ k ∈ range N, f k‖ ≤ N * ε := by
    simpa using norm_sum_le_of_le _ fun k hk => h k (mem_range.1 hk)
  rw [← sub_sub_sub_cancel_right _ _ (∑ k ∈ range N, a k * u ^ k), ← sum_sub_distrib, add_comm _ 1,
    one_add_mul]
  --> ⊢ ‖φ (c + ↑ρ * u) - ∑ k ∈ range N, a k * u ^ k - ∑ x ∈ range N, (b x * u ^ x - a x * u ^ x)‖ ≤ ε + ↑N * ε
  refine norm_sub_le_of_le (rest u hu) (total fun k hk => ?_)
  -- Each coefficient errs by a mean of Taylor's remainders.
  --> k : ℕ;  hk : k < N  ⊢ ‖b k * u ^ k - a k * u ^ k‖ ≤ ε
  have one := (hω hk.ne_bot).norm'_eq_one hk.ne_bot
  --> one : ‖ω‖ = 1
  grw [← sub_mul, norm_mul, norm_pow, hu, one_pow, mul_one]
  --> ⊢ ‖b k - a k‖ ≤ ε
  refine le_of_mul_le_mul_left ?_ (Nat.cast_pos.2 hk.pos)
  --> ⊢ ↑N * ‖b k - a k‖ ≤ ↑N * ε
  nth_rw 1 [← Complex.norm_natCast, ← norm_mul, mul_sub, hb k hk,
    mul_coeff_eq_sum (hω hk.ne_bot) a hk, ← sum_sub_distrib]
  --> ⊢ ‖∑ x ∈ range N, (φ (c + ↑ρ * ω ^ x) / (ω ^ k) ^ x - (∑ n ∈ range N, a n * (ω ^ x) ^ n) / (ω ^ k) ^ x)‖ ≤ ↑N * ε
  exact total fun j _ => by simpa [← sub_div, one] using rest (ω ^ j)

/-- A power changes most along the positive axis. -/
theorem norm_pow_sub_pow_le_of_le (hv : ‖v‖ ≤ t) (h : ‖u - v‖ ≤ δ) (k : ℕ) :
    ‖u ^ k - v ^ k‖ ≤ (t + δ) ^ k - t ^ k := by
  have pow {w : ℂ} {s} (h : ‖w‖ ≤ s) (n : ℕ) : ‖w ^ n‖ ≤ s ^ n := by grw [norm_pow, h]
  rw [← geom_sum₂_mul, ← geom_sum₂_mul, add_sub_cancel_left]
  --> ⊢ ‖(∑ i ∈ range k, u ^ i * v ^ (k - 1 - i)) * (u - v)‖ ≤ (∑ i ∈ range k, (t + δ) ^ i * t ^ (k - 1 - i)) * δ
  exact norm_mul_le_of_le (norm_sum_le_of_le _ fun _ _ =>
    norm_mul_le_of_le (pow ((norm_le_insert' u v).trans (add_le_add hv h)) _) (pow hv _)) h

end Jellium.Math

end Jellium.Math.Approximation.Circle

section Jellium.Math.Approximation.Lagrange

/-!
# Interpolation at Chebyshev's nodes

If a function is analytic and bounded in a strip about `[-1, 1]`, then its interpolating polynomials
converge exponentially fast (`norm_sub_lagrange_le`). Node `i` is `cos (sea_angle N i)`.
-/

open MeasureTheory Real Finset Numerics
open scoped Shortcuts

namespace Jellium.Math

variable {N n i : ℕ} {x κ M : ℝ} {p : ℝ → ℝ}

/-- The weight of node `i` in the interpolant at `x`, for `N` of Chebyshev's nodes. -/
noncomputable def lagrange (N i : ℕ) (x : ℝ) : ℝ :=
  ∑ j ∈ range N, sea_share N j i * (Polynomial.Chebyshev.T ℝ j).eval x

theorem lagrange_cos (θ : ℝ) :
    lagrange N i (cos θ) = ∑ j ∈ range N, sea_share N j i * cos (j * θ) := by simp [lagrange]

variable (hx : x ∈ Set.Icc (-1) 1)
include hx

theorem norm_lagrange_le (hN : 0 < N) : ‖(lagrange N i x : ℂ)‖ ≤ 2 := by
  rw [Complex.norm_real, ← cos_arccos hx.1 hx.2, lagrange_cos]
  --> ⊢ ‖∑ j ∈ range N, sea_share N j i * cos (↑j * arccos x)‖ ≤ 2
  refine (norm_sum_le_of_le _ (n := fun _ => 2 / N) fun j _ => ?_).trans_eq (by simp; /-> ⊢ ↑N * (2 / ↑N) = 2 -/ field)
  --> j : ℕ;  x✝ : j ∈ range N  ⊢ ‖sea_share N j i * cos (↑j * arccos x)‖ ≤ 2 / ↑N
  grw [sea_share, norm_eq_abs, abs_mul, abs_mul, abs_cos_le_one, abs_cos_le_one, mul_one, mul_one,
    abs_of_nonneg (by positivity)]
  --> ⊢ ↑(if j = 0 then 1 else 2) / ↑N ≤ 2 / ↑N
  gcongr; /-> ⊢ ↑(if j = 0 then 1 else 2) ≤ 2 -/ split <;> simp

/-- Interpolation at `N` nodes reproduces the polynomials of lower degree. -/
theorem IsPolynomial.sum_lagrange (h : IsPolynomial n p) (hn : n < N) :
    ∑ i ∈ range N, lagrange N i x * p (cos (sea_angle N i)) = p x := by
  rw [h.interpolate hn hx]
  --> ⊢ … = ∑ i ∈ range N, (∑ b ∈ range N, sea_share N i b * p (cos (sea_angle N b))) * cos (↑i * arccos x)
  nth_rw 1 [← cos_arccos hx.1 hx.2]
  --> ⊢ ∑ i ∈ range N, lagrange N i (cos (arccos x)) * p (cos (sea_angle N i)) = …
  simp only [lagrange_cos, sum_mul, mul_right_comm _ (p _)]
  --> ⊢ ∑ x_1 ∈ range N, ∑ i ∈ range N, sea_share N i x_1 * cos (↑i * arccos x) * p (cos (sea_angle N x_1)) = ∑ x_1 ∈ range N, ∑ x_2 ∈ range N, sea_share N x_1 x_2 * cos (↑x_1 * arccos x) * p (cos (sea_angle N x_2))
  exact sum_comm

/-- **The error of interpolation** at `N` of Chebyshev's nodes, for a function that is at most `M`
in a strip of height `κ`. We bound Lebesgue's constant crudely, by `2 N`. -/
theorem norm_sub_lagrange_le {f : ℝ → ℂ} (h : Strip κ (fun _ => M) f) (hN : 0 < N) :
    ‖f x - ∑ i ∈ range N, lagrange N i x * f (cos (sea_angle N i))‖ ≤
      (1 + 2 * N) * (2 * M * geomTail (arsinh κ) N) := by
  -- Bernstein's ellipse fits into the strip, so some polynomial is exponentially close to `f`.
  have angle : Strip (arsinh κ) (fun _ => M) fun θ => f (cos θ) := by
    simpa [HasExpType] using HasExpType.comp_cos (σ := κ) (M := M) (f := f)
      (by simpa [HasExpType]) le_rfl one_pos (arsinh_pos_iff.2 h.pos) (by simp)
  --> angle : Strip (arsinh κ) (fun x => M) fun θ => f (cos θ)
  obtain ⟨c, best⟩ := angle.exists_zonalSum (by simp) (by simp) hN
  -- That polynomial is its own interpolant, so we only interpolate the small difference.
  --> c : ℕ → ℂ;  best : ∀ (θ : ℝ), ‖f (cos θ) - zonalSum N c (cos θ)‖ ≤ 2 * M * geomTail (arsinh κ) N
  have same : ∑ i ∈ range N, lagrange N i x * zonalSum N c (cos (sea_angle N i)) =
      zonalSum N c x := by
    simp only [zonalSum, mul_sum, mul_left_comm _ (c _)]
    --> ⊢ ∑ i ∈ range N, ∑ x_1 ∈ range N, c x_1 * (↑(lagrange N i x) * ↑(zonal x_1 (cos (sea_angle N i)))) = ∑ l ∈ range N, c l * ↑(zonal l x)
    refine sum_comm.trans (sum_congr rfl fun l hl => ?_)
    --> l : ℕ;  hl : l ∈ range N
    --> ⊢ ∑ x_1 ∈ range N, c l * (↑(lagrange N x_1 x) * ↑(zonal l (cos (sea_angle N x_1)))) = c l * ↑(zonal l x)
    push_cast [← (isPolynomial_zonal l).sum_lagrange hx (mem_range.1 hl), mul_sum]
    --> ⊢ … = ∑ i ∈ range N, c l * (↑(lagrange N i x) * ↑(zonal l (cos (sea_angle N i))))
    rfl
  convert norm_sub_le_of_le (best (arccos x)) (norm_sum_le_of_le (range N) fun i _ =>
    norm_mul_le_of_le (norm_lagrange_le (i := i) hx hN) (best (sea_angle N i))) using 1
  --> ⊢ … = ‖f (cos (arccos x)) - zonalSum N c (cos (arccos x)) - ∑ b ∈ range N, ↑(lagrange N b x) * (f (cos (sea_angle N b)) - zonalSum N c (cos (sea_angle N b)))‖
  · simp [cos_arccos hx.1 hx.2, mul_sub, same]
  --> ⊢ … = 2 * M * geomTail (arsinh κ) N + ∑ b ∈ range N, 2 * (2 * M * geomTail (arsinh κ) N)
  · simp; /-> ⊢ … = 2 * M * geomTail (arsinh κ) N + ↑N * (2 * (2 * M * geomTail (arsinh κ) N)) -/ ring

end Jellium.Math

end Jellium.Math.Approximation.Lagrange

section Jellium.Math.Approximation.Plana

/-!
# The error of the midpoint rule, along a contour

This is the formula of Abel and Plana, as an inequality. The nodes are the limit of Dirichlet's
kernel, whose waves decay off the real axis. So the error for an even entire function is small along
any polygon that leads from the imaginary axis to the end of the interval.

Unlike a strip, the polygon can rise where the function is small, and needs no bound beyond the last
node. We use it for the integral over the length of a dipole. Here the step is 1, and the nodes are
`n + 1 / 2`.

## Main statement

* `norm_midpoint_le_polygon` bounds the error by a sum over the legs. A leg at the height `y` has a
  factor of about `exp (-2 π y)`, by `norm_halfComb_le`, or `norm_halfComb_le_between` on the way
  down to the axis.
-/

open MeasureTheory Real Finset Filter Topology
open Complex (I)
open scoped Shortcuts ComplexConjugate

noncomputable section

namespace Jellium.Math

/-- The wave that is `1` at the nodes of the midpoint rule. -/
def nodeWave (z : ℂ) : ℂ := .exp ((z - 1 / 2) * (2 * π * I))

/-- The positive half of Dirichlet's kernel for those nodes. -/
def halfComb (M : ℕ) (z : ℂ) : ℂ := ∑ m ∈ range M, nodeWave z ^ (m + 1)

variable {g : ℂ → ℂ} {z : ℂ} {y : ℝ} (M n : ℕ)

@[fun_prop] theorem differentiable_halfComb : Differentiable ℂ (halfComb M) := by
  unfold halfComb nodeWave; /-> ⊢ Differentiable ℂ fun z => ∑ m ∈ range M, Complex.exp ((z - 1 / 2) * (2 * ↑π * I)) ^ (m + 1) -/ fun_prop

@[fun_prop] theorem continuous_halfComb : Continuous (halfComb M) :=
  (differentiable_halfComb M).continuous

theorem nodeWave_eq (z : ℂ) : nodeWave z = -.exp (z * (2 * π * I)) := by
  rw [nodeWave, ← Complex.exp_sub_pi_mul_I]; /-> ⊢ Complex.exp ((z - 1 / 2) * (2 * ↑π * I)) = Complex.exp (z * (2 * ↑π * I) - ↑π * I) -/ ring_nf

theorem norm_nodeWave (z : ℂ) : ‖nodeWave z‖ = exp (-(2 * π * z.im)) := by
  simp [nodeWave_eq, Complex.norm_exp, mul_comm]

/-- Above the height `y`, the kernel is at most `1 / (exp (2 π y) - 1)`. -/
theorem norm_halfComb_le (hy : 0 < y) (h : y ≤ z.im) :
    ‖halfComb M z‖ ≤ exp (-(2 * π * y)) ^ 1 / (1 - exp (-(2 * π * y))) := by
  grw [← geom_sum_Ico_le_of_lt_one (n := M + 1) (exp_nonneg _) (by simp [pi_pos, hy]),
    sum_Ico_eq_sum_range]
  --> ⊢ ‖halfComb M z‖ ≤ ∑ k ∈ range (M + 1 - 1), rexp (-(2 * π * y)) ^ (1 + k)
  exact norm_sum_le_of_le _ fun m _ => by grw [norm_pow, norm_nodeWave, ← h, add_comm]

/-- On a vertical line halfway between two nodes, the sum alternates. So it is at most its first
term, right down to the real axis. -/
theorem norm_halfComb_le_between (e : z.re = n) (h : 0 ≤ z.im) :
    ‖halfComb M z‖ ≤ exp (-(2 * π * z.im)) := by
  have wave : nodeWave z = -exp (-(2 * π * z.im)) := by
    rw [nodeWave_eq, Complex.ofReal_exp, ← Complex.exp_periodic.nat_mul n (_ : ℝ)]
    --> ⊢ -Complex.exp (z * (2 * ↑π * I)) = -Complex.exp (↑(-(2 * π * z.im)) + ↑n * (2 * ↑π * I))
    congr 2
    --> ⊢ z * (2 * ↑π * I) = ↑(-(2 * π * z.im)) + ↑n * (2 * ↑π * I)
    simp [Complex.ext_iff, e, mul_comm]
  have one : exp (-(2 * π * z.im)) ≤ 1 := exp_le_one_iff.2 (neg_nonpos.2 (by positivity))
  obtain ⟨a, ha, e⟩ : ∃ a ∈ Set.Icc (0 : ℝ) 1, ∑ m ∈ range M, nodeWave z ^ m = a := by
    induction M with
    --> ⊢ ∃ a ∈ Set.Icc 0 1, ∑ m ∈ range 0, nodeWave z ^ m = ↑a
    | zero => exact ⟨0, by simp⟩
    | succ M ih =>
      --> ih : ∃ a ∈ Set.Icc 0 1, ∑ m ∈ range M, nodeWave z ^ m = ↑a
      --> ⊢ ∃ a ∈ Set.Icc 0 1, ∑ m ∈ range (M + 1), nodeWave z ^ m = ↑a
      obtain ⟨a, ha, e⟩ := ih
      --> a : ℝ;  ha : a ∈ Set.Icc 0 1;  e : ∑ m ∈ range M, nodeWave z ^ m = ↑a
      exact ⟨_, Set.Icc.one_sub_mem (unitInterval.mul_mem ⟨exp_nonneg _, one⟩ ha), by
        --> ⊢ ∑ m ∈ range (M + 1), nodeWave z ^ m = ↑(1 - rexp (-(2 * π * z.im)) * a)
        rw [geom_sum_succ, e, wave]; push_cast; /-> ⊢ -Complex.exp (-(2 * ↑π * ↑z.im)) * ↑a + 1 = 1 - Complex.exp (-(2 * ↑π * ↑z.im)) * ↑a -/ ring⟩
  simp only [halfComb, pow_succ, ← sum_mul]
  --> ⊢ ‖(∑ i ∈ range M, nodeWave z ^ i) * nodeWave z‖ ≤ rexp (-(2 * π * z.im))
  grw [e, norm_mul, norm_nodeWave, Complex.norm_of_nonneg ha.1, ha.2, one_mul]

/-- The lemma of Riemann and Lebesgue, for these waves. -/
theorem tendsto_integral_nodeWave (φ : ℝ → ℂ) {a b s : ℝ} (h : a ≤ b) (hs : s ≠ 0) :
    Tendsto (fun M : ℕ => ∫ t in a..b, φ t * nodeWave (s * t) ^ M) atTop (𝓝 0) := by
  refine squeeze_zero_norm (fun M => le_of_eq ?_) (tendsto_norm_zero.comp
    ((Real.tendsto_integral_exp_smul_cocompact ((Set.Ioc a b).indicator φ)).comp
      ((tendsto_cocompact_mul_left₀ (neg_ne_zero.2 hs)).comp
        (tendsto_natCast_atTop_atTop.mono_right atTop_le_cocompact))))
  --> M : ℕ
  --> ⊢ ‖…‖ = ((fun a => ‖a‖) ∘ (fun w => ∫ (v : ℝ), fourierChar (-(v * w)) • (Set.Ioc a b).indicator φ v) ∘ (fun x => -s * x) ∘ Nat.cast) M
  simp only [nodeWave_eq, neg_pow (Complex.exp _), mul_left_comm (φ _), integral_const_mul,
    norm_mul, intervalIntegral.integral_of_le h, norm_pow, norm_neg, norm_one, one_pow, one_mul]
  --> ⊢ ‖∫ (a : ℝ) in Set.Ioc a b, φ a * Complex.exp (↑s * ↑a * (2 * ↑π * I)) ^ M ∂volume‖ = …
  rw [← integral_indicator measurableSet_Ioc]
  --> ⊢ ‖∫ (x : ℝ), (Set.Ioc a b).indicator (fun a => …) x ∂volume‖ = …
  refine congrArg _ (integral_congr_ae (.of_forall fun t => ?_))
  --> t : ℝ
  --> ⊢ (Set.Ioc a b).indicator … t = (fun v => fourierChar (-(v * ((fun x => -s * x) ∘ Nat.cast) M)) • (Set.Ioc a b).indicator φ v) t
  simp only [Set.indicator_mul_left, Circle.smul_def, fourierChar_apply, ← Complex.exp_nat_mul,
    Function.comp_apply, smul_eq_mul]
  --> ⊢ (Set.Ioc a b).indicator φ t * Complex.exp (↑M * (↑s * ↑t * (2 * ↑π * I))) = Complex.exp (↑(2 * π * -(t * (-s * ↑M))) * I) * (Set.Ioc a b).indicator φ t
  push_cast; /-> ⊢ … = Complex.exp (2 * ↑π * -(↑t * (-↑s * ↑M)) * I) * (Set.Ioc a b).indicator φ t -/ ring_nf

theorem integral_halfComb (a : ℝ) : ∫ t in a..a + 1, halfComb M t = 0 := by
  simp only [halfComb, nodeWave_eq, neg_pow (Complex.exp _), ← Complex.exp_nat_mul,
    mul_comm (Complex.ofReal _) (_ * I), ← mul_assoc _ (_ * I)]
  --> ⊢ ∫ (t : ℝ) in a..a + 1, ∑ x ∈ range M, (-1) ^ (x + 1) * Complex.exp (↑(x + 1) * (2 * ↑π * I) * ↑t) = 0
  rw [intervalIntegral.integral_finsetSum fun _ _ => Continuous.intervalIntegrable (by fun_prop) ..]
  --> ⊢ ∑ i ∈ range M, ∫ (x : ℝ) in a..a + 1, (-1) ^ (i + 1) * Complex.exp (↑(i + 1) * (2 * ↑π * I) * ↑x) = 0
  refine sum_eq_zero fun m _ => ?_
  --> m : ℕ;  x✝ : m ∈ range M
  --> ⊢ ∫ (x : ℝ) in a..a + 1, (-1) ^ (m + 1) * Complex.exp (↑(m + 1) * (2 * ↑π * I) * ↑x) = 0
  rw [intervalIntegral.integral_const_mul,
    integral_exp_mul_complex (by simp [Nat.cast_add_one_ne_zero]), Complex.ofReal_add,
    Complex.ofReal_one, mul_add_one, Complex.exp_periodic.nat_mul]
  --> ⊢ (-1) ^ (m + 1) * ((Complex.exp (↑(m + 1) * (2 * ↑π * I) * ↑a) - Complex.exp (↑(m + 1) * (2 * ↑π * I) * ↑a)) / (↑(m + 1) * (2 * ↑π * I))) = 0
  simp

/-- On the cell `[n, n + 1]`, an entire function differs from its value at the node by a continuous
multiple of `nodeWave - 1`. -/
theorem exists_eq_mul_nodeWave (hg : Differentiable ℂ g) :
    ∃ φ : ℝ → ℂ, ContinuousOn φ (.uIcc n (n + 1)) ∧
      ∀ t ∈ Set.uIcc (n : ℝ) (n + 1), g t = g (1 / 2 + n) + φ t * (nodeWave t - 1) := by
  have one : nodeWave (1 / 2 + n) = 1 := by simp [nodeWave]
  have slope (z) : HasDerivAt nodeWave _ z := (((hasDerivAt_id z).sub_const _).mul_const _).cexp
  --> slope : ∀ (z : ℂ), HasDerivAt nodeWave (Complex.exp ((id z - 1 / 2) * (2 * ↑π * I)) * (1 * (2 * ↑π * I))) z
  have smooth {f : ℂ → ℂ} (hf : Differentiable ℂ f) :
      Continuous fun t : ℝ => dslope f (1 / 2 + n) t :=
    (continuousOn_univ.1 ((continuousOn_dslope univ_mem).2 ⟨hf.continuous.continuousOn, hf _⟩)).comp
      Complex.continuous_ofReal
  -- The node is the only zero of `nodeWave - 1` in the cell, and it is simple.
  have ne (t) (ht : t ∈ Set.uIcc (n : ℝ) (n + 1)) : dslope nodeWave (1 / 2 + n) t ≠ 0 := fun h => by
    --> t : ℝ;  ht : t ∈ Set.uIcc (↑n) (↑n + 1);  h : dslope nodeWave (1 / 2 + ↑n) ↑t = 0  ⊢ False
    have e := sub_smul_dslope nodeWave (1 / 2 + n) t
    --> e : (↑t - (1 / 2 + ↑n)) • dslope nodeWave (1 / 2 + ↑n) ↑t = nodeWave ↑t - nodeWave (1 / 2 + ↑n)
    rw [h, smul_zero, one, eq_comm, sub_eq_zero] at e
    --> e : nodeWave ↑t = 1
    obtain ⟨k, e⟩ := Complex.exp_eq_one_iff.1 e
    --> k : ℤ;  e : (↑t - 1 / 2) * (2 * ↑π * I) = ↑k * (2 * ↑π * I)
    replace e := sub_eq_iff_eq_add'.1 (mul_right_cancel₀ Complex.two_pi_I_ne_zero e)
    --> e : ↑t = 1 / 2 + ↑k
    rw [Set.uIcc_of_le (by simp), show t = 1 / 2 + k by simpa using congrArg Complex.re e] at ht
    --> ht : 1 / 2 + ↑k ∈ Set.Icc (↑n) (↑n + 1)
    have : k < n + 1 ∧ n < k + 1 := by constructor <;> rify <;> linarith [ht.1, ht.2]
    simp [e, show k = n by omega, (slope _).deriv] at h
  refine ⟨_,
    (smooth hg).continuousOn.div (smooth fun z => (slope z).differentiableAt).continuousOn ne,
    fun t ht => ?_⟩
  --> t : ℝ;  ht : t ∈ Set.uIcc (↑n) (↑n + 1)
  --> ⊢ g ↑t = g (1 / 2 + ↑n) + ((fun t => dslope g (1 / 2 + ↑n) ↑t) / fun t => dslope nodeWave (1 / 2 + ↑n) ↑t) t * (nodeWave ↑t - 1)
  have e := sub_smul_dslope nodeWave (1 / 2 + n) t
  --> e : (↑t - (1 / 2 + ↑n)) • dslope nodeWave (1 / 2 + ↑n) ↑t = nodeWave ↑t - nodeWave (1 / 2 + ↑n)
  rw [one] at e
  --> e : (↑t - (1 / 2 + ↑n)) • dslope nodeWave (1 / 2 + ↑n) ↑t = nodeWave ↑t - 1
  rw [← e, mul_smul_comm, Pi.div_apply, div_mul_cancel₀ _ (ne t ht), sub_smul_dslope,
    add_sub_cancel]

/-- **Dirichlet's theorem**: on the cell `[n, n + 1]`, his kernel tends to a delta function at the
node. -/
theorem tendsto_integral_comb (hg : Differentiable ℂ g) :
    Tendsto (fun M => ∫ t : ℝ in n..n + 1, g t * (1 + (halfComb M t + halfComb M (-t)))) atTop
      (𝓝 (g (1 / 2 + n))) := by
  obtain ⟨φ, hφ, e⟩ := exists_eq_mul_nodeWave n hg
  --> φ : ℝ → ℂ;  hφ : ContinuousOn φ (Set.uIcc (↑n) (↑n + 1))
  --> e : ∀ t ∈ Set.uIcc (↑n) (↑n + 1), g ↑t = g (1 / 2 + ↑n) + φ t * (nodeWave ↑t - 1)
  have lim {s} := @tendsto_integral_nodeWave φ n (n + 1) s (by simp)
  --> lim : ∀ {s : ℝ}, s ≠ 0 → Tendsto (fun M => ∫ (t : ℝ) in ↑n..↑n + 1, φ t * nodeWave (↑s * ↑t) ^ M) atTop (𝓝 0)
  have hi {f : ℝ → ℂ} (h : Continuous f) := h.intervalIntegrable (μ := volume) n (n + 1)
  --> hi : ∀ {f : ℝ → ℂ}, Continuous f → IntervalIntegrable f volume (↑n) (↑n + 1)
  have hw (s : ℝ) (M) :=
    (hi (f := fun t => nodeWave (s * t) ^ M) (by unfold nodeWave; fun_prop)).continuousOn_mul hφ
  --> hw : ∀ (s : ℝ) (M : ℕ), IntervalIntegrable (fun x => φ x * nodeWave (↑s * ↑x) ^ M) volume (↑n) (↑n + 1)
  have all := (((lim one_ne_zero).comp (tendsto_add_atTop_nat 1)).sub
    (lim (s := -1) (by simp))).const_add (g (1 / 2 + n))
  --> all : Tendsto (fun x => g (1 / 2 + ↑n) + (((fun M => ∫ (t : ℝ) in ↑n..↑n + 1, φ t * nodeWave (↑1 * ↑t) ^ M) ∘ fun a => a + 1) x - ∫ (t : ℝ) in ↑n..↑n + 1, φ t * nodeWave (↑(-1) * ↑t) ^ x)) atTop (𝓝 (g (1 / 2 + ↑n) + (0 - 0)))
  rw [sub_self, add_zero] at all
  --> all : Tendsto … atTop (𝓝 (g (1 / 2 + ↑n)))
  refine all.congr fun M => ?_
  --> M : ℕ
  --> ⊢ g (1 / 2 + ↑n) + (((fun M => ∫ (t : ℝ) in ↑n..↑n + 1, φ t * nodeWave (↑1 * ↑t) ^ M) ∘ fun a => a + 1) M - ∫ (t : ℝ) in ↑n..↑n + 1, φ t * nodeWave (↑(-1) * ↑t) ^ M) = …
  have mean : ∫ t : ℝ in n..n + 1, 1 + (halfComb M t + halfComb M (-t : ℝ)) = 1 := by
    rw [intervalIntegral.integral_add, intervalIntegral.integral_add, integral_halfComb,
      intervalIntegral.integral_comp_neg (halfComb M ·), show -(n : ℝ) = -(n + 1) + 1 by ring,
      integral_halfComb]
    --> ⊢ (∫ (x : ℝ) in ↑n..↑n + 1, 1) + (0 + 0) = 1
    · simp
    --> ⊢ IntervalIntegrable (fun x => halfComb M ↑x) volume (↑n) (↑n + 1)
    all_goals exact hi (by fun_prop)
  -- Away from the node, the kernel is a geometric sum.
  rw [← mul_one (g _), ← congrArg (g _ * ·) mean, ← intervalIntegral.integral_const_mul,
    Function.comp_apply, ← intervalIntegral.integral_sub (hw ..) (hw ..),
    ← intervalIntegral.integral_add (hi (by fun_prop)) ((hw ..).sub (hw ..))]
  --> ⊢ ∫ (x : ℝ) in ↑n..↑n + 1, g (1 / 2 + ↑n) * (1 + (halfComb M ↑x + halfComb M ↑(-x))) + (φ x * nodeWave (↑1 * ↑x) ^ (M + 1) - φ x * nodeWave (↑(-1) * ↑x) ^ M) = …
  refine intervalIntegral.integral_congr fun t ht => ?_
  --> t : ℝ;  ht : t ∈ Set.uIcc (↑n) (↑n + 1)
  --> ⊢ g (1 / 2 + ↑n) * (1 + (halfComb M ↑t + halfComb M ↑(-t))) + (φ t * nodeWave (↑1 * ↑t) ^ (M + 1) - φ t * nodeWave (↑(-1) * ↑t) ^ M) = …
  have inv : nodeWave t * nodeWave (-t) = 1 := by simp [nodeWave_eq, ← Complex.exp_add]
  push_cast [e t ht, halfComb, pow_succ, ← sum_mul, neg_one_mul, one_mul]
  --> ⊢ g (1 / 2 + ↑n) * (1 + ((∑ i ∈ range M, nodeWave ↑t ^ i) * nodeWave ↑t + (∑ i ∈ range M, nodeWave (-↑t) ^ i) * nodeWave (-↑t))) + (φ t * (nodeWave ↑t ^ M * nodeWave ↑t) - φ t * nodeWave (-↑t) ^ M) = (g (1 / 2 + ↑n) + φ t * (nodeWave ↑t - 1)) * (1 + ((∑ i ∈ range M, nodeWave ↑t ^ i) * nodeWave ↑t + (∑ i ∈ range M, nodeWave (-↑t) ^ i) * nodeWave (-↑t)))
  linear_combination φ t * (geom_sum_mul (nodeWave (-t)) M -
    nodeWave t * geom_sum_mul (nodeWave t) M - (∑ m ∈ range M, nodeWave (-t) ^ m) * inv)

/-- **The error of the midpoint rule** on `[0, N]`. The polygon has the corners `t k`. On leg `k`,
`κ k` bounds the kernel, and `P k` bounds `g` times the length of the leg, also on its mirror image
below the axis. -/
theorem norm_midpoint_le_polygon (hg : Differentiable ℂ g) (even : ∀ z, g (-z) = g z) {N K : ℕ}
    {t : ℕ → ℂ} {κ P : ℕ → ℝ} (start : (t 0).re = 0) (stop : t K = N)
    (le : ∀ k < K, ∀ s ∈ Set.Icc (0 : ℝ) 1, ∀ z, z = t k + s * (t (k + 1) - t k) →
      (∀ M, ‖halfComb M z‖ ≤ κ k) ∧ ‖g z * (t (k + 1) - t k)‖ ≤ P k ∧
      ‖g (conj z) * (t (k + 1) - t k)‖ ≤ P k) :
    ‖(∫ x : ℝ in 0..N, g x) - ∑ n ∈ range N, g (1 / 2 + n)‖ ≤ ∑ k ∈ range K, 2 * (κ k * P k) := by
  have hc := hg.continuous
  --> hc : Continuous g
  refine le_of_tendsto'
    ((tendsto_finsetSum _ fun n _ => tendsto_integral_comb n hg).const_sub _).norm fun M => ?_
  -- With Dirichlet's kernel for the nodes, the error is `Φ N - Φ (-N)`, where `Φ` is a primitive of
  -- `halfComb M * g`.
  --> M : ℕ
  --> ⊢ ‖(∫ (x : ℝ) in 0..↑N, g ↑x) - ∑ c ∈ range N, ∫ (t : ℝ) in ↑c..↑c + 1, g ↑t * (1 + (halfComb M ↑t + halfComb M (-↑t)))‖ ≤ ∑ k ∈ range K, 2 * (κ k * P k)
  obtain ⟨Φ, hΦ⟩ := ((differentiable_halfComb M).fun_mul hg).isExactOn_univ
  --> Φ : ℂ → ℂ;  hΦ : ∀ z ∈ Set.univ, HasDerivAt Φ ((fun i => halfComb M i * g i) z) z
  have line (a v : ℂ) (s : ℝ) :=
    ((hΦ _ trivial).comp (s : ℂ) ((hasDerivAt_mul_const v).const_add a)).comp_ofReal
  --> line : ∀ (a v : ℂ) (s : ℝ), HasDerivAt (fun y => (Φ ∘ fun x => a + x * v) ↑y) ((fun i => halfComb M i * g i) (a + ↑s * v) * v) s
  simp only [← Nat.cast_add_one]
  --> ⊢ ‖(∫ (x : ℝ) in 0..↑N, g ↑x) - ∑ x ∈ range N, ∫ (t : ℝ) in ↑x..↑(x + 1), …‖ ≤ ∑ k ∈ range K, 2 * (κ k * P k)
  rw [intervalIntegral.sum_integral_adjacent_intervals (a := Nat.cast), Nat.cast_zero, norm_sub_rev,
    ← intervalIntegral.integral_sub,
    intervalIntegral.integral_eq_sub_of_hasDerivAt fun s _ =>
      ((line 0 1 s).fun_sub (line 0 (-1) s)).congr_deriv (by simp [even]; /-> s : ℝ;  x✝ : s ∈ Set.uIcc 0 ↑N  ⊢ halfComb M ↑s * g ↑s + halfComb M (-↑s) * g ↑s = g ↑s * (1 + (halfComb M ↑s + halfComb M (-↑s))) - g ↑s -/ ring)]
  any_goals intros; exact Continuous.intervalIntegrable (by fun_prop) ..
  -- The primitive `Φ` changes little along each leg.
  --> ⊢ ‖(Φ ∘ fun x => 0 + x * 1) ↑↑N - (Φ ∘ fun x => 0 + x * -1) ↑↑N - ((Φ ∘ fun x => 0 + x * 1) ↑0 - (Φ ∘ fun x => 0 + x * -1) ↑0)‖ ≤ ∑ k ∈ range K, 2 * (κ k * P k)
  have axis : -conj (t 0) = t 0 := by simp [Complex.ext_iff, start]
  refine le_of_eq_of_le (congrArg _
      (.trans (by simp [axis, stop]) (sum_range_sub (fun k => Φ (t k) - Φ (-conj (t k))) K).symm))
    (norm_sum_le_of_le _ fun k hk => ?_)
  --> k : ℕ;  hk : k ∈ range K
  --> ⊢ ‖Φ (t (k + 1)) - Φ (-(starRingEnd ℂ) (t (k + 1))) - (Φ (t k) - Φ (-(starRingEnd ℂ) (t k)))‖ ≤ 2 * (κ k * P k)
  refine le_of_eq_of_le (by simp) (norm_image_sub_le_of_norm_deriv_le_segment_01'
    (fun s _ => ((line (t k) (t (k + 1) - t k) s).fun_sub
      (line (-conj (t k)) (-conj (t (k + 1)) - -conj (t k)) s)).hasDerivWithinAt) fun s hs => ?_)
  --> s : ℝ;  hs : s ∈ Set.Ico 0 1
  --> ⊢ ‖(fun i => halfComb M i * g i) (t k + ↑s * (t (k + 1) - t k)) * (t (k + 1) - t k) - (fun i => halfComb M i * g i) (-(starRingEnd ℂ) (t k) + ↑s * (-(starRingEnd ℂ) (t (k + 1)) - -(starRingEnd ℂ) (t k))) * (-(starRingEnd ℂ) (t (k + 1)) - -(starRingEnd ℂ) (t k))‖ ≤ 2 * (κ k * P k)
  obtain ⟨comb, right, left⟩ := le k (mem_range.1 hk) s ⟨hs.1, hs.2.le⟩ _ rfl
  --> comb : ∀ (M : ℕ), ‖halfComb M (t k + ↑s * (t (k + 1) - t k))‖ ≤ κ k
  --> right : ‖g (t k + ↑s * (t (k + 1) - t k)) * (t (k + 1) - t k)‖ ≤ P k
  --> left : ‖g ((starRingEnd ℂ) (t k + ↑s * (t (k + 1) - t k))) * (t (k + 1) - t k)‖ ≤ P k
  have mirror (z) : halfComb M (-conj z) = conj (halfComb M z) := by
    simp [halfComb, nodeWave_eq, ← Complex.exp_conj, map_ofNat]
  rw [two_mul, mul_assoc, mul_assoc, ← neg_sub', ← map_sub,
    show -conj (t k) + _ = -conj (t k + s * (t (k + 1) - t k)) by simp; ring, mirror, even]
  --> ⊢ ‖halfComb M (t k + ↑s * (t (k + 1) - t k)) * (g (t k + ↑s * (t (k + 1) - t k)) * (t (k + 1) - t k)) - (starRingEnd ℂ) (halfComb M (t k + ↑s * (t (k + 1) - t k))) * (g ((starRingEnd ℂ) (t k + ↑s * (t (k + 1) - t k))) * -(starRingEnd ℂ) (t (k + 1) - t k))‖ ≤ κ k * P k + κ k * P k
  exact norm_sub_le_of_le (norm_mul_le_of_le (comb M) right) (norm_mul_le_of_le
    (by simpa using comb M) (by simpa only [norm_mul, norm_neg, Complex.norm_conj] using left))

end Jellium.Math

end

end Jellium.Math.Approximation.Plana

section Jellium.Math.Approximation.Derivative

/-!
# The derivative of an analytic function, from a few of its values

A *stencil* approximates `f' 0` by a combination of the values of `f` at a few points, which need
not be close or evenly spaced. We bound its error for an odd function that is at most `M` in a
strip. A conformal map takes the strip to the unit disc, where all Taylor coefficients are at most
`M`, by Cauchy's estimate. So the error is at most `M` times the sum of the stencil's errors for all
the powers.

The main statement is `norm_stencil_sub_deriv_le`. It also lets us shrink the points of the disc by
a factor `c`, which lowers the error by `c²`.
-/

open Finset Metric Real Filter Topology

namespace Jellium.Math

variable {f g : ℂ → ℂ} {M c Y : ℝ} {s ζ : ℕ → ℝ} {K : ℕ}

/-- The sum of the errors for the odd powers from the third on, of a stencil with the `K` weights
`s` at the points `ζ` of the disc. We bound all but the first `N` by a geometric series. -/
noncomputable def stencilError (K N : ℕ) (s ζ : ℕ → ℝ) : ℝ :=
  ∑ n ∈ range N, |∑ a ∈ range K, s a * ζ a ^ (2 * n + 3)| +
    ∑ a ∈ range K, |s a| * ζ a ^ (2 * N + 3) / (1 - ζ a ^ 2)

/-- Beyond its linear term, the odd part of a bounded function on the disc is a power series with
bounded coefficients. -/
theorem exists_odd_series (hg : DifferentiableOn ℂ g (ball 0 1)) (le : ∀ z ∈ ball 0 1, ‖g z‖ ≤ M) :
    ∃ b : ℕ → ℂ, (∀ n, ‖b n‖ ≤ M) ∧
      ∀ z ∈ ball 0 1,
        HasSum (fun n => b n * z ^ (2 * n + 3)) ((g z - g (-z)) / 2 - z * deriv g 0) := by
  let b (n) := iteratedDeriv n g 0 / n.factorial
  have series (z) (hz : z ∈ ball 0 1) : HasSum (fun n => b n * z ^ n) (g z) :=
    (Complex.hasSum_taylorSeries_on_ball hg hz).congr_fun fun n => by simp [b]; /-> z : ℂ;  hz : z ∈ ball 0 1;  n : ℕ  ⊢ iteratedDeriv n g 0 / ↑n.factorial * z ^ n = (↑n.factorial)⁻¹ * (z ^ n * iteratedDeriv n g 0) -/ ring
  refine ⟨fun n => b (2 * n + 3), fun n => ?_, fun z hz => ?_⟩
  -- Use Cauchy's estimate on circles that tend to the boundary.
  --> n : ℕ  ⊢ ‖(fun n => b (2 * n + 3)) n‖ ≤ M
  · dsimp only; generalize 2 * n + 3 = n
    --> ⊢ ‖b n‖ ≤ M
    refine le_of_tendsto (x := 𝓝[<] 1)
      ((Continuous.tendsto' (f := fun r : ℝ => ‖b n‖ * r ^ n) (by fun_prop) 1 _ (by simp)).mono_left
        nhdsWithin_le_nhds) ?_
    --> ⊢ ∀ᶠ (c : ℝ) in 𝓝[<] 1, ‖b n‖ * c ^ n ≤ M
    filter_upwards [Ioo_mem_nhdsLT one_pos] with r ⟨pos, lt⟩
    --> r : ℝ;  pos : 0 < r;  lt : r < 1  ⊢ ‖b n‖ * r ^ n ≤ M
    grw [norm_div, Complex.norm_natCast,
      Complex.norm_iteratedDeriv_le_of_forall_mem_sphere_norm_le n pos
        (hg.diffContOnCl_ball (closedBall_subset_ball lt))
        fun z hz => le z (sphere_subset_ball lt hz)]
    --> ⊢ ↑n.factorial * M / r ^ n / ↑n.factorial * r ^ n ≤ M
    exact le_of_eq (by field)
  --> z : ℂ;  hz : z ∈ ball 0 1
  --> ⊢ HasSum (fun n => (fun n => b (2 * n + 3)) n * z ^ (2 * n + 3)) ((g z - g (-z)) / 2 - z * deriv g 0)
  have odd := (Function.Injective.hasSum_iff (g := (2 * · + 1)) (by intro _ _; simp) fun n hn => by
    --> n : ℕ;  hn : n ∉ Set.range fun x => 2 * x + 1  ⊢ (b n * z ^ n - b n * (-z) ^ n) / 2 = 0
    obtain ⟨k, rfl | rfl⟩ := n.even_or_odd' <;> simp_all).2
    (((series z hz).sub (series (-z) (by simpa using hz))).div_const 2)
  --> odd : HasSum ((fun i => (b i * z ^ i - b i * (-z) ^ i) / 2) ∘ fun x => 2 * x + 1) ((g z - g (-z)) / 2)
  simp only [Function.comp_def, (odd_two_mul_add_one _).neg_pow, mul_neg, sub_neg_eq_add,
    add_self_div_two] at odd
  --> odd : HasSum (fun x => b (2 * x + 1) * z ^ (2 * x + 1)) ((g z - g (-z)) / 2)
  simpa [b, mul_add, mul_comm z] using (hasSum_nat_add_iff' 1).2 odd

/-- The error of a stencil on the disc, if we shrink it by the factor `c`. -/
theorem norm_stencil_le (hg : DifferentiableOn ℂ g (ball 0 1)) (le : ∀ z ∈ ball 0 1, ‖g z‖ ≤ M)
    (nodes : ∀ a ∈ range K, ζ a ∈ Set.Ico 0 1) (hc : c ∈ Set.Icc 0 1) (N : ℕ) :
    ‖∑ a ∈ range K, s a * ((g (c * ζ a) - g (-(c * ζ a))) / 2 - c * ζ a * deriv g 0)‖ ≤
      M * c ^ 3 * stencilError K N s ζ := by
  obtain ⟨⟨b, size, series⟩, pos, small⟩ := And.intro (exists_odd_series hg le) hc
  -- Apply the stencil to each term of the series.
  --> b : ℕ → ℂ;  size : ∀ (n : ℕ), ‖b n‖ ≤ M
  --> series : ∀ z ∈ ball 0 1, HasSum (fun n => b n * z ^ (2 * n + 3)) ((g z - g (-z)) / 2 - z * deriv g 0)
  --> pos : 0 ≤ c;  small : c ≤ 1
  have all := hasSum_sum fun a ha => (series (c * ζ a) (by
    --> a : ℕ;  ha : a ∈ ?m.177  ⊢ ↑c * ↑(ζ a) ∈ ball 0 1
    have ⟨low, high⟩ := nodes a ha
    --> ha : a ∈ range K;  low : 0 ≤ ζ a;  high : ζ a < 1
    simp [abs_of_nonneg, pos, low]; nlinarith)).mul_left (s a : ℂ)
  --> all : HasSum (fun b_1 => ∑ i ∈ range K, ↑(s i) * (b b_1 * (↑c * ↑(ζ i)) ^ (2 * b_1 + 3))) (∑ i ∈ range K, ↑(s i) * ((g (↑c * ↑(ζ i)) - g (-(↑c * ↑(ζ i)))) / 2 - ↑c * ↑(ζ i) * deriv g 0))
  have each (n) : ‖∑ a ∈ range K, s a * (b n * (c * ζ a) ^ (2 * n + 3))‖ ≤
      M * c ^ 3 * |∑ a ∈ range K, s a * ζ a ^ (2 * n + 3)| := by
    grw [← size n, ← pow_le_pow_of_le_one pos small (Nat.le_add_left 3 (2 * n)), ← norm_eq_abs,
      ← Complex.norm_real]
    --> ⊢ … ≤ ‖b n‖ * c ^ (2 * n + 3) * ‖↑(∑ a ∈ range K, s a * ζ a ^ (2 * n + 3))‖
    simp [mul_pow, mul_left_comm (s _ : ℂ), ← mul_sum, abs_of_nonneg pos, mul_assoc]
  have := (norm_nonneg _).trans (size 0)
  -- From term `N` on, we ignore all cancellations.
  --> this : 0 ≤ M
  have rest := ((hasSum_nat_add_iff' N).2 all).norm_le_of_bounded
    ((hasSum_sum fun a ha => (hasSum_geometric_of_lt_one (sq_nonneg _)
      (pow_lt_one₀ (nodes a ha).1 (nodes a ha).2 two_ne_zero)).mul_left
      (|s a| * ζ a ^ (2 * N + 3))).mul_left (M * c ^ 3)) fun n => by
        --> n : ℕ
        --> ⊢ ‖∑ i ∈ range K, ↑(s i) * (b (n + N) * (↑c * ↑(ζ i)) ^ (2 * (n + N) + 3))‖ ≤ M * c ^ 3 * ∑ i ∈ range K, |s i| * ζ i ^ (2 * N + 3) * (ζ i ^ 2) ^ n
        grw [each, abs_sum_le_sum_abs]
        --> ⊢ M * c ^ 3 * ∑ i ∈ range K, |s i * ζ i ^ (2 * (n + N) + 3)| ≤ …
        gcongr _ * ∑ a ∈ _, ?_ with a ha
        --> a : ℕ;  ha : a ∈ range K
        --> ⊢ |s a * ζ a ^ (2 * (n + N) + 3)| ≤ |s a| * ζ a ^ (2 * N + 3) * (ζ a ^ 2) ^ n
        rw [abs_mul, abs_pow, abs_of_nonneg (nodes a ha).1]
        --> ⊢ |s a| * ζ a ^ (2 * (n + N) + 3) ≤ |s a| * ζ a ^ (2 * N + 3) * (ζ a ^ 2) ^ n
        exact le_of_eq (by ring)
  --> rest : ‖∑ i ∈ range K, ↑(s i) * ((g (↑c * ↑(ζ i)) - g (-(↑c * ↑(ζ i)))) / 2 - ↑c * ↑(ζ i) * deriv g 0) - ∑ i ∈ range N, ∑ i_1 ∈ range K, ↑(s i_1) * (b i * (↑c * ↑(ζ i_1)) ^ (2 * i + 3))‖ ≤ M * c ^ 3 * ∑ i ∈ range K, |s i| * ζ i ^ (2 * N + 3) * (1 - ζ i ^ 2)⁻¹
  rw [stencilError, mul_add, mul_sum]
  --> ⊢ … ≤ ∑ i ∈ range N, M * c ^ 3 * |∑ a ∈ range K, s a * ζ a ^ (2 * i + 3)| + M * c ^ 3 * ∑ a ∈ range K, |s a| * ζ a ^ (2 * N + 3) / (1 - ζ a ^ 2)
  exact (norm_le_insert' _ _).trans (add_le_add (norm_sum_le_of_le _ fun n _ => each n) rest)

/-- The error of the central difference with the step `c`, for a function that is bounded on the
unit disc. -/
theorem norm_central_sub_le (hg : Differentiable ℂ g) (le : ∀ z ∈ ball 0 1, ‖g z‖ ≤ M)
    (hc : c ∈ Set.Ioc 0 2⁻¹) : ‖(2 * c)⁻¹ • (g c - g (-c)) - deriv g 0‖ ≤ 4 / 3 * M * c ^ 2 := by
  have pos := hc.1
  --> pos : 0 < c
  convert norm_stencil_le (K := 1) (s := fun _ => c⁻¹) (ζ := fun _ => 2⁻¹) (c := 2 * c)
    hg.differentiableOn le (by norm_num) (by grind) 0 using 1
  --> ⊢ … = ‖∑ a ∈ range 1, ↑c⁻¹ * ((g (↑(2 * c) * ↑2⁻¹) - g (-(↑(2 * c) * ↑2⁻¹))) / 2 - ↑(2 * c) * ↑2⁻¹ * deriv g 0)‖
  · congr 1; simp; /-> ⊢ (↑c)⁻¹ * 2⁻¹ * (g ↑c - g (-↑c)) - deriv g 0 = (↑c)⁻¹ * ((g (2 * ↑c * 2⁻¹) - g (-(2 * ↑c * 2⁻¹))) / 2 - 2 * ↑c * 2⁻¹ * deriv g 0) -/ field_simp [pos.ne']
  --> ⊢ 4 / 3 * M * c ^ 2 = M * (2 * c) ^ 3 * stencilError 1 0 (fun x => c⁻¹) fun x => 2⁻¹
  · simp [stencilError, abs_of_pos pos]; /-> ⊢ 4 / 3 * M * c ^ 2 = M * (2 * c) ^ 3 * (c⁻¹ * (2 ^ 3)⁻¹ / (1 - (2 ^ 2)⁻¹)) -/ field

/-- The point of the strip of height `Y` that belongs to the point `x` of the disc. -/
noncomputable def fromDisc (Y x : ℝ) : ℝ := 2 * Y / π * log ((1 + x) / (1 - x))

/-- **The error of a stencil**, for an odd function that is bounded in a strip of the height `Y`.
The stencil must be exact for the first power on the disc. -/
theorem norm_stencil_sub_deriv_le (hf : Differentiable ℂ f) (odd : ∀ z, f (-z) = -f z) (hY : 0 < Y)
    (le : ∀ z : ℂ, |z.im| ≤ Y → ‖f z‖ ≤ M) (nodes : ∀ a ∈ range K, ζ a ∈ Set.Ico 0 1)
    (linear : ∑ a ∈ range K, s a * ζ a = π / (4 * Y)) (hc : c ∈ Set.Ioc 0 1) (N : ℕ) :
    ‖∑ a ∈ range K, (s a / c : ℝ) * f (fromDisc Y (c * ζ a)) - deriv f 0‖ ≤
      M * stencilError K N s ζ * c ^ 2 := by
  have right (z : ℂ) (hz : z ∈ ball 0 1) : 1 - z ≠ 0 ∧ 0 < ((1 + z) / (1 - z)).re := by
    have ne : 1 - z ≠ 0 := fun h => by simp [← sub_eq_zero.1 h] at hz
    rw [mem_ball_zero_iff, ← sq_lt_one_iff₀ (norm_nonneg _), Complex.sq_norm,
      Complex.normSq_apply] at hz
    --> hz : z.re * z.re + z.im * z.im < 1
    rw [Complex.div_re, ← add_div]
    --> ⊢ 1 - z ≠ 0 ∧ 0 < ((1 + z).re * (1 - z).re + (1 + z).im * (1 - z).im) / Complex.normSq (1 - z)
    exact ⟨ne, div_pos (by simp; linarith) (Complex.normSq_pos.2 ne)⟩
  -- The logarithm maps the disc into the strip, so the bound for a disc applies.
  let g (z : ℂ) := f ((2 * Y / π : ℝ) * ((1 + z) / (1 - z)).log)
  have slope (z hz) : HasDerivAt g _ z :=
    (hf _).hasDerivAt.comp z (((((hasDerivAt_id' z).const_add 1).fun_div
      ((hasDerivAt_id' z).const_sub 1) (right z hz).1).clog (.inl (right z hz).2)).const_mul _)
  --> slope : ∀ z ∈ ball 0 1, HasDerivAt g (deriv f (↑(2 * Y / π) * Complex.log ((1 + z) / (1 - z))) * (↑(2 * Y / π) * ((1 * (1 - z) - (1 + z) * -1) / (1 - z) ^ 2 / ((1 + z) / (1 - z))))) z
  have real {x : ℝ} (hx : |x| < 1) : g x = f (fromDisc Y x) := by
    rw [fromDisc, Complex.ofReal_mul, Complex.ofReal_log (div_nonneg (by grind) (by grind))]
    --> ⊢ g ↑x = f (↑(2 * Y / π) * Complex.log ↑((1 + x) / (1 - x)))
    simp [g]
  obtain ⟨pos, small⟩ := hc
  --> pos : 0 < c;  small : c ≤ 1
  have key := norm_mul_le_of_le (Complex.norm_of_nonneg (inv_pos.2 pos).le).le <|
    norm_stencil_le (s := s) (fun z hz => (slope z hz).differentiableAt.differentiableWithinAt)
      (fun z hz => le _ <| by
        --> z : ℂ;  hz : z ∈ ball 0 1  ⊢ |(↑(2 * Y / π) * Complex.log ((1 + z) / (1 - z))).im| ≤ Y
        grw [Complex.im_ofReal_mul, abs_mul, Complex.log_im,
          Complex.abs_arg_le_pi_div_two_iff.2 (right z hz).2.le, abs_of_pos (by positivity)]
        --> ⊢ 2 * Y / π * (π / 2) ≤ Y
        exact le_of_eq (by field)) nodes ⟨pos.le, small⟩ N
  --> key : ‖↑c⁻¹ * ∑ a ∈ range K, ↑(s a) * ((g (↑c * ↑(ζ a)) - g (-(↑c * ↑(ζ a)))) / 2 - ↑c * ↑(ζ a) * deriv g 0)‖ ≤ c⁻¹ * (M * c ^ 3 * stencilError K N s ζ)
  refine le_of_eq_of_le (congrArg _ ?_) (key.trans_eq (by field))
  --> ⊢ … = ↑c⁻¹ * ∑ a ∈ range K, ↑(s a) * ((g (↑c * ↑(ζ a)) - g (-(↑c * ↑(ζ a)))) / 2 - ↑c * ↑(ζ a) * deriv g 0)
  rw [show deriv f 0 = (π / (4 * Y) : ℝ) * deriv g 0 by
      rw [(slope 0 (by simp)).deriv]; simp; /-> ⊢ deriv f 0 = ↑π / (4 * ↑Y) * (deriv f 0 * (2 * ↑Y / ↑π * (1 + 1))) -/ field [hY.ne'],
    ← linear, Complex.ofReal_sum, sum_mul, ← sum_sub_distrib, mul_sum]
  --> ⊢ ∑ x ∈ range K, (↑(s x / c) * f ↑(fromDisc Y (c * ζ x)) - ↑(s x * ζ x) * deriv g 0) = ∑ i ∈ range K, ↑c⁻¹ * (↑(s i) * ((g (↑c * ↑(ζ i)) - g (-(↑c * ↑(ζ i)))) / 2 - ↑c * ↑(ζ i) * deriv g 0))
  refine sum_congr rfl fun a ha => ?_
  --> a : ℕ;  ha : a ∈ range K
  --> ⊢ ↑(s a / c) * f ↑(fromDisc Y (c * ζ a)) - ↑(s a * ζ a) * deriv g 0 = ↑c⁻¹ * (↑(s a) * ((g (↑c * ↑(ζ a)) - g (-(↑c * ↑(ζ a)))) / 2 - ↑c * ↑(ζ a) * deriv g 0))
  have inside : |c * ζ a| < 1 := by
    obtain ⟨_, _⟩ := nodes a ha; rw [abs_lt]; /-> left✝ : 0 ≤ ζ a;  right✝ : ζ a < 1  ⊢ -1 < c * ζ a ∧ c * ζ a < 1 -/ constructor <;> nlinarith
  rw [← Complex.ofReal_mul, ← Complex.ofReal_neg, real inside, real ((abs_neg _).trans_lt inside),
    show fromDisc Y (-(c * ζ a)) = -fromDisc Y (c * ζ a) by
      simp [fromDisc, ← mul_neg, ← log_inv, sub_eq_add_neg]]
  --> ⊢ … = ↑c⁻¹ * (↑(s a) * ((f ↑(fromDisc Y (c * ζ a)) - f ↑(-fromDisc Y (c * ζ a))) / 2 - ↑(c * ζ a) * deriv g 0))
  push_cast [odd]; /-> ⊢ ↑(s a) / ↑c * f ↑(fromDisc Y (c * ζ a)) - ↑(s a) * ↑(ζ a) * deriv g 0 = (↑c)⁻¹ * (↑(s a) * ((f ↑(fromDisc Y (c * ζ a)) - -f ↑(fromDisc Y (c * ζ a))) / 2 - ↑c * ↑(ζ a) * deriv g 0)) -/ field [pos.ne']

end Jellium.Math

end Jellium.Math.Approximation.Derivative

section Jellium.Math.Operator.Determinant

/-!
# Bounds on determinants that do not depend on the dimension

Carleman's regularised determinant `det (1 + X) exp (-tr X)` is at most `exp (‖X‖² / 2)`, in the
Frobenius norm. As it is analytic, the Schwarz lemma turns this one bound into all the others that
we need: it is Lipschitz, it is `1 + O(‖X‖²)`, and it nearly factorises over two perturbations that
live in different places.

Here all matrices are finite. Since the constants don't depend on their size, the bounds survive the
limit of an infinite Fermi sea, and let us define Fredholm determinants by continuity.

## Main statements

* `norm_regDet_le`: Carleman's inequality.
* `norm_regDet_sub_le`: the Lipschitz bound.
* `norm_regDet_add_sub_mul_le`: clustering.
-/

open Matrix Filter Topology Metric
open scoped Shortcuts Matrix.Norms.Frobenius ComplexOrder

namespace Jellium.Math

/-- The Schwarz lemma. If `f` is at most `C` on the disc of radius `1 + 1 / ε`, and has no terms of
the orders 1 to `n`, then it changes by at most `2 C ε ^ (n + 1)` from 0 to 1. -/
theorem schwarz_pow {f : ℂ → ℂ} {ε C : ℝ} {n : ℕ} (hf : Differentiable ℂ f) (hε : 0 ≤ ε)
    (hC : ∀ z, ‖z‖ * ε ≤ 1 + ε → ‖f z‖ ≤ C) (hn : (f · - f 0) =o[𝓝 0] (‖· - 0‖ ^ n)) :
    ‖f 1 - f 0‖ ≤ 2 * C * ε ^ (n + 1) := by
  have h₀ := hC 0 (by rw [norm_zero]; /-> ⊢ 0 * ε ≤ 1 + ε -/ linarith)
  --> h₀ : ‖f 0‖ ≤ C
  have hC₀ := (norm_nonneg _).trans h₀
  --> hC₀ : 0 ≤ C
  refine ge_of_tendsto (x := 𝓝[>] ε) (((tendsto_id.pow _).const_mul _).mono_left nhdsWithin_le_nhds)
    (eventually_nhdsWithin_of_forall fun η (hη : ε < η) => ?_)
  --> η : ℝ;  hη : ε < η  ⊢ ‖f 1 - f 0‖ ≤ 2 * C * id η ^ (n + 1)
  have hη₀ := hε.trans_lt hη
  --> hη₀ : 0 < η
  rw [← dist_eq_norm]
  --> ⊢ dist (f 1) (f 0) ≤ 2 * C * id η ^ (n + 1)
  refine (Complex.dist_le_mul_div_pow_of_mapsTo_ball_of_isLittleO (R₁ := η⁻¹ + 1) (R₂ := 2 * C)
    hf.differentiableOn (fun z hz => ?_) hn (by simpa)).trans ?_
  --> z : ℂ;  hz : z ∈ ball 0 (η⁻¹ + 1)  ⊢ f z ∈ closedBall (f 0) (2 * C)
  · have := mul_le_mul_of_nonneg_right (mem_ball_zero_iff.1 hz).le hε
    --> this : ‖z‖ * ε ≤ (η⁻¹ + 1) * ε
    have := hC z (by linarith [inv_mul_le_one_of_le₀ hη.le hη₀.le])
    --> this : ‖f z‖ ≤ C
    exact (dist_le_norm_add_norm _ _).trans (by linarith)
  --> ⊢ 2 * C * (dist 1 0 / (η⁻¹ + 1)) ^ (n + 1) ≤ 2 * C * id η ^ (n + 1)
  · gcongr
    --> ⊢ dist 1 0 / (η⁻¹ + 1) ≤ id η
    simpa using inv_le_of_inv_le₀ hη₀ (lt_add_one _).le

variable {ι κ : Type*} [Fintype ι] [Fintype κ]

theorem frobenius_sq (X : Matrix ι κ ℂ) : ‖X‖ ^ 2 = ∑ i, ∑ j, ‖X i j‖ ^ 2 := by
  rw [frobenius_norm_def, ← Real.sqrt_eq_rpow, Real.sq_sqrt (by positivity)]
  simp only [Real.rpow_two]

theorem frobenius_sq_eq_trace (X : Matrix ι κ ℂ) : ‖X‖ ^ 2 = (X * Xᴴ).trace.re := by
  simp [frobenius_sq, trace, mul_apply, Complex.sq_norm, Complex.normSq_apply]

theorem frobenius_fromBlocks (A B C D : Matrix ι ι ℂ) :
    ‖fromBlocks A B C D‖ = √(‖A‖ ^ 2 + ‖C‖ ^ 2 + (‖B‖ ^ 2 + ‖D‖ ^ 2)) := by
  rw [← Real.sqrt_sq (norm_nonneg (fromBlocks A B C D))]
  --> ⊢ √(‖fromBlocks A B C D‖ ^ 2) = √(‖A‖ ^ 2 + ‖C‖ ^ 2 + (‖B‖ ^ 2 + ‖D‖ ^ 2))
  simp only [frobenius_sq, Fintype.sum_sum_type, Finset.sum_add_distrib]
  --> ⊢ √(∑ a₁, ∑ a₁_1, ‖fromBlocks A B C D (Sum.inl a₁) (Sum.inl a₁_1)‖ ^ 2 + ∑ a₂, ∑ a₁, ‖fromBlocks A B C D (Sum.inr a₂) (Sum.inl a₁)‖ ^ 2 + (∑ a₁, ∑ a₂, ‖fromBlocks A B C D (Sum.inl a₁) (Sum.inr a₂)‖ ^ 2 + ∑ a₂, ∑ a₂_1, ‖fromBlocks A B C D (Sum.inr a₂) (Sum.inr a₂_1)‖ ^ 2)) = √(∑ i, ∑ j, ‖A i j‖ ^ 2 + ∑ i, ∑ j, ‖C i j‖ ^ 2 + (∑ i, ∑ j, ‖B i j‖ ^ 2 + ∑ i, ∑ j, ‖D i j‖ ^ 2))
  rfl

variable [DecidableEq ι] [DecidableEq κ]

/-- `|det X|² ≤ exp (tr (X X† - 1))`, from `t ≤ exp (t - 1)` for the squares of the singular
values. -/
theorem norm_det_sq_le (X : Matrix ι ι ℂ) : ‖X.det‖ ^ 2 ≤ Real.exp (‖X‖ ^ 2 - Fintype.card ι) := by
  have h := posSemidef_self_mul_conjTranspose X
  --> h : (X * Xᴴ).PosSemidef
  have hdet : ‖X.det‖ ^ 2 = ∏ i, h.1.eigenvalues i := Complex.ofReal_injective <| by
    --> ⊢ ↑(‖X.det‖ ^ 2) = ↑(∏ i, ⋯.eigenvalues i)
    simpa [Complex.mul_conj'] using h.1.det_eq_prod_eigenvalues
  have htr : ‖X‖ ^ 2 - Fintype.card ι = ∑ i, (h.1.eigenvalues i - 1) := by
    simp [frobenius_sq_eq_trace, h.1.trace_eq_sum_eigenvalues]
  rw [hdet, htr, Real.exp_sum]
  --> ⊢ ∏ i, ⋯.eigenvalues i ≤ ∏ x, Real.exp (⋯.eigenvalues x - 1)
  exact Finset.prod_le_prod₀ (fun i _ => h.eigenvalues_nonneg i) fun i _ =>
    (sub_add_cancel _ _).ge.trans (Real.add_one_le_exp _)

/-- Carleman's regularised determinant of `1 + X`. -/
noncomputable def regDet (X : Matrix ι ι ℂ) : ℂ := (1 + X).det * Complex.exp (-X.trace)

theorem regDet_mul_exp (X : Matrix ι ι ℂ) : regDet X * Complex.exp X.trace = (1 + X).det := by
  rw [regDet, mul_assoc, ← Complex.exp_add, neg_add_cancel, Complex.exp_zero, mul_one]

theorem continuous_regDet : Continuous (regDet (ι := ι)) :=
  (continuous_const.add continuous_id).matrix_det.mul continuous_id.matrix_trace.neg.cexp

theorem regDet_mul_comm (X : Matrix ι κ ℂ) (Y : Matrix κ ι ℂ) :
    regDet (X * Y) = regDet (Y * X) := by
  rw [regDet, det_one_add_mul_comm, trace_mul_comm, regDet]

/-- Carleman's inequality. -/
theorem norm_regDet_le (X : Matrix ι ι ℂ) : ‖regDet X‖ ≤ Real.exp (‖X‖ ^ 2 / 2) := by
  refine le_of_sq_le_sq ?_ (Real.exp_nonneg _)
  --> ⊢ ‖regDet X‖ ^ 2 ≤ Real.exp (‖X‖ ^ 2 / 2) ^ 2
  rw [regDet, norm_mul, mul_pow, Complex.norm_exp]
  --> ⊢ ‖(1 + X).det‖ ^ 2 * Real.exp (-X.trace).re ^ 2 ≤ Real.exp (‖X‖ ^ 2 / 2) ^ 2
  refine (mul_le_mul_of_nonneg_right (norm_det_sq_le _) (sq_nonneg _)).trans_eq ?_
  --> ⊢ Real.exp (‖1 + X‖ ^ 2 - ↑(Fintype.card ι)) * Real.exp (-X.trace).re ^ 2 = Real.exp (‖X‖ ^ 2 / 2) ^ 2
  simp only [frobenius_sq_eq_trace, ← Real.exp_nat_mul, ← Real.exp_add, conjTranspose_add,
    conjTranspose_one, mul_add, add_mul, one_mul, mul_one, trace_add, trace_one,
    trace_conjTranspose, Complex.add_re, Complex.neg_re, Complex.natCast_re, Complex.star_def,
    Complex.conj_re]
  --> ⊢ Real.exp (↑(Fintype.card ι) + X.trace.re + (X.trace.re + (X * Xᴴ).trace.re) - ↑(Fintype.card ι) + ↑2 * -X.trace.re) = Real.exp (↑2 * ((X * Xᴴ).trace.re / 2))
  exact congrArg _ (by ring)

theorem differentiable_regDet (X Y : Matrix ι ι ℂ) :
    Differentiable ℂ fun z : ℂ => regDet (X + z • Y) := by
  simp only [regDet, det_apply', trace_add, trace_smul, Matrix.add_apply, Matrix.smul_apply,
    smul_eq_mul]
  --> ⊢ Differentiable ℂ fun z => (∑ σ, ↑↑(Equiv.Perm.sign σ) * ∏ i, (1 (σ i) i + (X (σ i) i + z * Y (σ i) i))) * Complex.exp (-(X.trace + z * Y.trace))
  fun_prop

/-- A Lipschitz constant of `regDet` at distance `r` from zero. Its value plays no role. -/
noncomputable def detConst (r : ℝ) : ℝ := 2 * Real.exp ((r + 1) ^ 2 / 2)

theorem detConst_pos (r : ℝ) : 0 < detConst r := mul_pos two_pos (Real.exp_pos _)

@[gcongr]
theorem detConst_mono {r s : ℝ} (hr : 0 ≤ r) (h : r ≤ s) : detConst r ≤ detConst s := by
  unfold detConst; /-> ⊢ 2 * Real.exp ((r + 1) ^ 2 / 2) ≤ 2 * Real.exp ((s + 1) ^ 2 / 2) -/ gcongr

@[fun_prop]
theorem continuous_detConst : Continuous detConst := by unfold detConst; /-> ⊢ Continuous fun r => 2 * Real.exp ((r + 1) ^ 2 / 2) -/ fun_prop

theorem norm_regDet_add_sub_le_pow (X Y : Matrix ι ι ℂ) (n : ℕ)
    (hn : (fun z : ℂ => regDet (X + z • Y) - regDet X) =o[𝓝 0] (‖·‖ ^ n)) :
    ‖regDet (X + Y) - regDet X‖ ≤ detConst (‖X‖ + ‖Y‖) * ‖Y‖ ^ (n + 1) := by
  have h := schwarz_pow (n := n) (C := Real.exp ((‖X‖ + ‖Y‖ + 1) ^ 2 / 2))
    (differentiable_regDet X Y) (norm_nonneg Y) fun z hz => (norm_regDet_le _).trans <| by
      --> z : ℂ;  hz : ‖z‖ * ‖Y‖ ≤ 1 + ‖Y‖
      --> ⊢ Real.exp (‖X + z • Y‖ ^ 2 / 2) ≤ Real.exp ((‖X‖ + ‖Y‖ + 1) ^ 2 / 2)
      gcongr
      --> ⊢ ‖X + z • Y‖ ≤ ‖X‖ + ‖Y‖ + 1
      linarith [norm_add_le X (z • Y), norm_smul z Y]
  --> h : ((fun x => regDet (X + x • Y) - regDet (X + 0 • Y)) =o[𝓝 0] fun x => ‖x - 0‖ ^ n) → ‖regDet (X + 1 • Y) - regDet (X + 0 • Y)‖ ≤ 2 * Real.exp ((‖X‖ + ‖Y‖ + 1) ^ 2 / 2) * ‖Y‖ ^ (n + 1)
  simp only [zero_smul, one_smul, add_zero, sub_zero] at h
  --> h : ((fun x => regDet (X + x • Y) - regDet X) =o[𝓝 0] fun x => ‖x‖ ^ n) → ‖regDet (X + Y) - regDet X‖ ≤ …
  exact h hn

/-- The regularised determinant is locally Lipschitz in the Frobenius norm. -/
theorem norm_regDet_sub_le (X Y : Matrix ι ι ℂ) :
    ‖regDet X - regDet Y‖ ≤ detConst (‖X‖ + ‖X - Y‖) * ‖X - Y‖ := by
  have h := norm_regDet_add_sub_le_pow X (Y - X) 0 <| by
    --> ⊢ (fun z => regDet (X + z • (Y - X)) - regDet X) =o[𝓝 0] fun x => ‖x‖ ^ 0
    simpa [tendsto_sub_nhds_zero_iff] using (differentiable_regDet X (Y - X)).continuous.tendsto 0
  --> h : ‖regDet (X + (Y - X)) - regDet X‖ ≤ detConst (‖X‖ + ‖Y - X‖) * ‖Y - X‖ ^ (0 + 1)
  rwa [add_sub_cancel, pow_one, norm_sub_rev, norm_sub_rev Y] at h

theorem norm_regDet_add_sub_le_sq (X Y : Matrix ι ι ℂ)
    (h : HasDerivAt (fun z : ℂ => regDet (X + z • Y)) 0 0) :
    ‖regDet (X + Y) - regDet X‖ ≤ detConst (‖X‖ + ‖Y‖) * ‖Y‖ ^ 2 :=
  norm_regDet_add_sub_le_pow X Y 1 (by simpa using h.isLittleO.norm_right)

/-- The regularised determinant has no linear term. -/
theorem norm_regDet_sub_one_le (X : Matrix ι ι ℂ) : ‖regDet X - 1‖ ≤ detConst ‖X‖ * ‖X‖ ^ 2 := by
  have h := norm_regDet_add_sub_le_sq 0 X <| by
    --> ⊢ HasDerivAt (fun z => regDet (0 + z • X)) 0 0
    simp only [zero_add, regDet, det_one_add_smul (_ : ℂ), trace_smul, smul_eq_mul]
    --> ⊢ HasDerivAt (fun z => (1 + X.trace * z + Polynomial.eval z (1 + Polynomial.X • X.map ⇑Polynomial.C).det.divX.divX * z ^ 2) * Complex.exp (-(z * X.trace))) 0 0
    exact ((((hasDerivAt_const_mul _).const_add 1).fun_add
      ((Polynomial.hasDerivAt _ _).fun_mul (hasDerivAt_pow 2 _))).fun_mul
      (hasDerivAt_mul_const _).fun_neg.cexp).congr_deriv (by simp)
  --> h : ‖regDet (0 + X) - regDet 0‖ ≤ detConst (‖0‖ + ‖X‖) * ‖X‖ ^ 2
  rwa [zero_add, norm_zero, zero_add, show regDet (0 : Matrix ι ι ℂ) = 1 by simp [regDet]] at h

/-- Off-diagonal blocks enter a determinant at second order, as it is even in them. -/
theorem norm_regDet_fromBlocks_sub_le (A B C D : Matrix ι ι ℂ) :
    ‖regDet (fromBlocks A B C D) - regDet A * regDet D‖ ≤
      detConst (√(‖A‖ ^ 2 + ‖D‖ ^ 2) + √(‖C‖ ^ 2 + ‖B‖ ^ 2)) * (‖C‖ ^ 2 + ‖B‖ ^ 2) := by
  let f (z : ℂ) := regDet (fromBlocks A 0 0 D + z • fromBlocks 0 B C 0)
  have heven (z) : f (-z) = f z := by
    simpa [f, fromBlocks_multiply, fromBlocks_smul, fromBlocks_add] using
      regDet_mul_comm (fromBlocks A (z • B) (-z • C) (-D))
        (fromBlocks (1 : Matrix ι ι ℂ) 0 0 (-1 : Matrix ι ι ℂ))
  have hd : deriv f 0 = 0 := by simpa [heven, self_eq_neg] using deriv_comp_neg f 0
  have h := norm_regDet_add_sub_le_sq _ _ ((differentiable_regDet _ _ 0).hasDerivAt.congr_deriv hd)
  --> h : ‖regDet (fromBlocks A 0 0 D + fromBlocks 0 B C 0) - regDet (fromBlocks A 0 0 D)‖ ≤ detConst (‖fromBlocks A 0 0 D‖ + ‖fromBlocks 0 B C 0‖) * ‖fromBlocks 0 B C 0‖ ^ 2
  have h₀ : regDet (fromBlocks A 0 0 D) = regDet A * regDet D := by
    rw [regDet, ← fromBlocks_one, fromBlocks_add, add_zero, det_fromBlocks_zero₂₁, trace,
      Fintype.sum_sum_type, neg_add, Complex.exp_add, mul_mul_mul_comm]
    --> ⊢ (1 + A).det * Complex.exp (-∑ a₁, (fromBlocks A 0 0 D).diag (Sum.inl a₁)) * ((1 + D).det * Complex.exp (-∑ a₂, (fromBlocks A 0 0 D).diag (Sum.inr a₂))) = regDet A * regDet D
    rfl
  simp only [fromBlocks_add, h₀, frobenius_fromBlocks, norm_zero, zero_pow two_ne_zero, add_zero,
    zero_add] at h
  --> h : ‖regDet (fromBlocks A B C D) - regDet A * regDet D‖ ≤ detConst (√(‖A‖ ^ 2 + ‖D‖ ^ 2) + √(‖C‖ ^ 2 + ‖B‖ ^ 2)) * √(‖C‖ ^ 2 + ‖B‖ ^ 2) ^ 2
  rwa [Real.sq_sqrt (by positivity)] at h

open MatrixOrder in
/-- If `G` dominates `A`, in that this block matrix is positive, then `A` is a product of two square
roots of `G`. -/
theorem exists_factors_of_posSemidef {A G : Matrix ι ι ℂ} (h : (fromBlocks G A Aᴴ G).PosSemidef) :
    ∃ a a' : Matrix (ι ⊕ ι) ι ℂ, G = aᴴ * a ∧ A = aᴴ * a' ∧ G = a'ᴴ * a' := by
  obtain ⟨Y, hY⟩ := CStarAlgebra.nonneg_iff_eq_star_mul_self.1 h.nonneg
  --> Y : Matrix (ι ⊕ ι) (ι ⊕ ι) ℂ;  hY : fromBlocks G A Aᴴ G = star Y * Y
  exact ⟨Y.toCols₁, Y.toCols₂, congrArg toBlocks₁₁ hY, congrArg toBlocks₁₂ hY,
    congrArg toBlocks₂₂ hY⟩

/-- **Clustering.** If `F` dominates `A` and `G` dominates `B`, then the determinant factorises up
to an error of order `tr (F G)`. -/
theorem norm_regDet_add_sub_mul_le {A B F G : Matrix ι ι ℂ} (hA : (fromBlocks F A Aᴴ F).PosSemidef)
    (hB : (fromBlocks G B Bᴴ G).PosSemidef) :
    ‖regDet (A + B) - regDet A * regDet B‖ ≤
      detConst (√((F * F).trace.re + (G * G).trace.re) + √(2 * (F * G).trace.re)) *
        (2 * (F * G).trace.re) := by
  obtain ⟨a, a', ha, rfl, ha'⟩ := exists_factors_of_posSemidef hA
  --> a a' : Matrix (ι ⊕ ι) ι ℂ;  ha : F = aᴴ * a;  ha' : F = a'ᴴ * a'
  --> hA : (fromBlocks F (aᴴ * a') (aᴴ * a')ᴴ F).PosSemidef
  --> ⊢ ‖regDet (aᴴ * a' + B) - regDet (aᴴ * a') * regDet B‖ ≤ …
  obtain ⟨b, b', hb, rfl, hb'⟩ := exists_factors_of_posSemidef hB
  --> b b' : Matrix (ι ⊕ ι) ι ℂ;  hb : G = bᴴ * b;  hb' : G = b'ᴴ * b'
  --> hB : (fromBlocks G (bᴴ * b') (bᴴ * b')ᴴ G).PosSemidef
  --> ⊢ ‖regDet (aᴴ * a' + bᴴ * b') - regDet (aᴴ * a') * regDet (bᴴ * b')‖ ≤ …
  have hn (a b : Matrix (ι ⊕ ι) ι ℂ) : ‖a * bᴴ‖ ^ 2 = (aᴴ * a * (bᴴ * b)).trace.re := by
    rw [frobenius_sq_eq_trace, conjTranspose_mul, ← Matrix.mul_assoc, trace_mul_comm]
    --> ⊢ (aᴴ * (a * bᴴ * bᴴᴴ)).trace.re = (aᴴ * a * (bᴴ * b)).trace.re
    simp only [conjTranspose_conjTranspose, Matrix.mul_assoc]
  -- Exchange the factors of `A + B = a† a' + b† b'`. This gives a block matrix, whose off-diagonal
  -- blocks have the squared norm `tr (F G)`.
  rw [← fromCols_mul_fromRows, regDet_mul_comm, fromRows_mul_fromCols, regDet_mul_comm aᴴ,
    regDet_mul_comm bᴴ]
  --> ⊢ ‖regDet (fromBlocks (a' * aᴴ) (a' * bᴴ) (b' * aᴴ) (b' * bᴴ)) - regDet (a' * aᴴ) * regDet (b' * bᴴ)‖ ≤ …
  refine (norm_regDet_fromBlocks_sub_le ..).trans_eq ?_
  --> ⊢ detConst (√(‖a' * aᴴ‖ ^ 2 + ‖b' * bᴴ‖ ^ 2) + √(‖b' * aᴴ‖ ^ 2 + ‖a' * bᴴ‖ ^ 2)) * (‖b' * aᴴ‖ ^ 2 + ‖a' * bᴴ‖ ^ 2) = …
  simp only [hn, ← ha, ← ha', ← hb, ← hb', trace_mul_comm G F, two_mul]

end Jellium.Math

end Jellium.Math.Operator.Determinant

section Jellium.Math.Operator.HilbertSchmidt

/-!
# Hilbert-Schmidt operators and the trace

The matrix entries of a Hilbert-Schmidt operator, in a basis that we fix once and for all, are a
vector of `ℓ²`. This gives the norm and the inner product. An operator is of trace class if every
member of the ideal that it generates has a summable diagonal.

That unusual definition makes it obvious that they form an ideal, and needs no singular values.

We use these notions for the kicked Fermi sea, where the squared Hilbert-Schmidt norm of an
amplitude counts the excited pairs. `HSLe A a` bundles being Hilbert-Schmidt with a bound on the
norm, so that an estimate can follow the shape of a formula.

## Main statements

* `IsHS.isTraceClass_mul`, `IsHS.norm_trace_mul_le` and `IsHS.trace_mul_comm`: the trace of a
  product.
* `IsHS.tendsto_mul_basisProj`: approximation by operators of finite rank.
-/

open Filter Topology
open scoped Shortcuts ComplexConjugate ComplexInnerProductSpace

namespace Jellium.Math

variable {H : Type*} [NormedAddCommGroup H] [InnerProductSpace ℂ H]

/-- The operator `|u⟩⟨v|`. -/
noncomputable def ketBra (u v : H) : H →L[ℂ] H := InnerProductSpace.rankOne ℂ u v

@[simp]
theorem ketBra_apply (u v w : H) : ketBra u v w = ⟪v, w⟫ • u := rfl

theorem mul_ketBra (A : H →L[ℂ] H) (u v : H) : A * ketBra u v = ketBra (A u) v :=
  InnerProductSpace.comp_rankOne ..

theorem smul_ketBra (c : ℂ) (u v : H) : c • ketBra u v = ketBra (c • u) v :=
  ContinuousLinearMap.ext fun w => smul_comm c ⟪v, w⟫ u

theorem norm_ketBra (u v : H) : ‖ketBra u v‖ = ‖u‖ * ‖v‖ := InnerProductSpace.norm_rankOne ..

variable [CompleteSpace H] {A B : H →L[ℂ] H}

theorem inner_star_apply (A : H →L[ℂ] H) (u v : H) : ⟪u, star A v⟫ = ⟪A u, v⟫ :=
  A.adjoint_inner_right u v

theorem star_ketBra (u v : H) : star (ketBra u v) = ketBra v u :=
  InnerProductSpace.adjoint_rankOne ..

theorem ketBra_mul (A : H →L[ℂ] H) (u v : H) : ketBra u v * A = ketBra u (star A v) :=
  InnerProductSpace.rankOne_comp ..

variable (H) in
/-- The indices of `fixedBasis`. -/
def BasisIndex : Type _ := (exists_hilbertBasis ℂ H).choose

/-- An arbitrary orthonormal basis. -/
@[irreducible]
noncomputable def fixedBasis : HilbertBasis (BasisIndex H) ℂ H :=
  (exists_hilbertBasis ℂ H).choose_spec.choose

noncomputable instance : DecidableEq (BasisIndex H) := Classical.decEq _

theorem inner_fixedBasis (i j : BasisIndex H) :
    ⟪fixedBasis i, fixedBasis j⟫ = if i = j then 1 else 0 :=
  orthonormal_iff_ite.1 fixedBasis.orthonormal i j

instance [SecondCountableTopology H] : Countable (BasisIndex H) := by
  refine Pairwise.countable_of_isOpen_disjoint (s := fun i => Metric.ball (fixedBasis i) (1 / 2))
    (fun i j h => Metric.ball_disjoint_ball ?_) (fun _ => Metric.isOpen_ball) fun _ => by simp
  --> i j : BasisIndex H;  h : i ≠ j  ⊢ 1 / 2 + 1 / 2 ≤ dist (fixedBasis i) (fixedBasis j)
  rw [add_halves, dist_eq_norm]
  --> ⊢ 1 ≤ ‖fixedBasis i - fixedBasis j‖
  simpa [inner_sub_right, inner_fixedBasis, h, fixedBasis.orthonormal.1] using
    norm_inner_le_norm (𝕜 := ℂ) (fixedBasis i) (fixedBasis i - fixedBasis j)

theorem hasSum_conj_coeff_mul (u v : H) :
    HasSum (fun i => ⟪fixedBasis i, v⟫ * conj ⟪fixedBasis i, u⟫) ⟪u, v⟫ := by
  simpa only [inner_conj_symm, mul_comm] using fixedBasis.hasSum_inner_mul_inner u v

theorem hasSum_coeff_sq (v : H) : HasSum (fun i => ‖⟪fixedBasis i, v⟫‖ ^ 2) (‖v‖ ^ 2) := by
  simpa [HilbertBasis.repr_apply_apply] using lp.hasSum_norm (by simp) (fixedBasis.repr v)

/-! ### The Hilbert-Schmidt norm -/

/-- The entry of `A` in column `p.1` and row `p.2`. -/
noncomputable def entry (A : H →L[ℂ] H) (p : BasisIndex H × BasisIndex H) : ℂ :=
  ⟪fixedBasis p.2, A (fixedBasis p.1)⟫

theorem entry_star (A : H →L[ℂ] H) (p) : entry (star A) p = conj (entry A p.swap) :=
  (inner_star_apply ..).trans (inner_conj_symm ..).symm

/-- `A` is a Hilbert-Schmidt operator. -/
structure IsHS (A : H →L[ℂ] H) : Prop where
  memℓp : Memℓp (entry A) 2

/-- The trace of an operator. -/
noncomputable def trace (A : H →L[ℂ] H) : ℂ := ∑' i, ⟪fixedBasis i, A (fixedBasis i)⟫

/-- The Hilbert-Schmidt inner product. -/
noncomputable def hsInner (A B : H →L[ℂ] H) : ℂ := trace (star A * B)

/-- The Hilbert-Schmidt norm. -/
noncomputable def hsNorm (A : H →L[ℂ] H) : ℝ := √(∑' p, ‖entry A p‖ ^ 2)

theorem hsNorm_nonneg (A : H →L[ℂ] H) : 0 ≤ hsNorm A := Real.sqrt_nonneg _

theorem isHS_iff_summable_entry : IsHS A ↔ Summable fun p => ‖entry A p‖ ^ 2 :=
  .trans ⟨(·.1), .mk⟩ (by simpa using memℓp_gen_iff (p := 2) (f := entry A))

theorem isHS_iff : IsHS A ↔ Summable fun i => ‖A (fixedBasis i)‖ ^ 2 := by
  rw [isHS_iff_summable_entry, summable_prod_of_nonneg fun _ => sq_nonneg _]
  --> ⊢ ((∀ (x : BasisIndex H), Summable fun y => ‖entry A (x, y)‖ ^ 2) ∧ Summable fun x => ∑' (y : BasisIndex H), ‖entry A (x, y)‖ ^ 2) ↔ …
  simp only [entry, (hasSum_coeff_sq _).summable, (hasSum_coeff_sq _).tsum_eq, implies_true,
    true_and]

theorem hsNorm_star (A : H →L[ℂ] H) : hsNorm (star A) = hsNorm A := by
  simp only [hsNorm, entry_star, Complex.norm_conj]
  --> ⊢ √(∑' (p : BasisIndex H × BasisIndex H), ‖entry A p.swap‖ ^ 2) = √(∑' (p : BasisIndex H × BasisIndex H), ‖entry A p‖ ^ 2)
  exact congrArg _ ((Equiv.prodComm _ _).tsum_eq (‖entry A ·‖ ^ 2))

theorem entry_smul (c : ℂ) (A : H →L[ℂ] H) : entry (c • A) = c • entry A :=
  funext fun _ => inner_smul_right ..

theorem entry_add (A B : H →L[ℂ] H) : entry (A + B) = entry A + entry B :=
  funext fun _ => inner_add_right ..

theorem entry_sub (A B : H →L[ℂ] H) : entry (A - B) = entry A - entry B :=
  funext fun _ => inner_sub_right ..

theorem hsNorm_smul (c : ℂ) (A : H →L[ℂ] H) : hsNorm (c • A) = ‖c‖ * hsNorm A := by
  simp [hsNorm, entry_smul, mul_pow, tsum_mul_left]

theorem hsNorm_neg (A : H →L[ℂ] H) : hsNorm (-A) = hsNorm A := by simpa using hsNorm_smul (-1) A

theorem hsNorm_sub_rev (A B : H →L[ℂ] H) : hsNorm (A - B) = hsNorm (B - A) := by
  rw [← hsNorm_neg, neg_sub]

theorem trace_smul (c : ℂ) (A : H →L[ℂ] H) : trace (c • A) = c * trace A :=
  (tsum_congr fun _ => inner_smul_right ..).trans tsum_mul_left

theorem trace_neg (A : H →L[ℂ] H) : trace (-A) = -trace A :=
  (tsum_congr fun _ => inner_neg_right ..).trans tsum_neg

theorem trace_star (A : H →L[ℂ] H) : trace (star A) = conj (trace A) :=
  (tsum_congr fun i => entry_star A (i, i)).trans (Complex.conj_tsum _).symm

theorem conj_hsInner (A B : H →L[ℂ] H) : conj (hsInner A B) = hsInner B A := by
  rw [hsInner, ← trace_star, star_mul, star_star, hsInner]

theorem hsInner_mul_right (A L B : H →L[ℂ] H) : hsInner A (L * B) = hsInner (star L * A) B := by
  rw [hsInner, hsInner, star_mul, star_star, mul_assoc]

namespace IsHS

/-- The entries of a Hilbert-Schmidt operator as a vector. -/
noncomputable def vec (hA : IsHS A) : lp (fun _ : BasisIndex H × BasisIndex H => ℂ) 2 :=
  ⟨_, hA.memℓp⟩

theorem hasSum_entry_sq (hA : IsHS A) : HasSum (‖entry A ·‖ ^ 2) (hsNorm A ^ 2) := by
  rw [hsNorm, Real.sq_sqrt (tsum_nonneg fun _ => sq_nonneg _)]
  --> ⊢ HasSum (fun x => ‖entry A x‖ ^ 2) (∑' (i : BasisIndex H × BasisIndex H), ‖entry A i‖ ^ 2)
  exact (isHS_iff_summable_entry.1 hA).hasSum

theorem hasSum_sq (hA : IsHS A) : HasSum (fun i => ‖A (fixedBasis i)‖ ^ 2) (hsNorm A ^ 2) :=
  hA.hasSum_entry_sq.prod_fiberwise fun i => hasSum_coeff_sq (A (fixedBasis i))

/-- The Hilbert-Schmidt norm is the Euclidean norm of the entries. -/
theorem norm_vec (hA : IsHS A) : ‖hA.vec‖ = hsNorm A := by
  rw [lp.norm_eq_tsum_rpow (by simp)]
  --> ⊢ (∑' (i : BasisIndex H × BasisIndex H), ‖↑hA.vec i‖ ^ ENNReal.toReal 2) ^ (1 / ENNReal.toReal 2) = hsNorm A
  simp only [hsNorm, Real.sqrt_eq_rpow, ENNReal.toReal_ofNat, Real.rpow_two]
  --> ⊢ (∑' (i : BasisIndex H × BasisIndex H), ‖↑hA.vec i‖ ^ 2) ^ (1 / 2) = (∑' (p : BasisIndex H × BasisIndex H), ‖entry A p‖ ^ 2) ^ (1 / 2)
  rfl

theorem hasSum_inner_vec (hA : IsHS A) (hB : IsHS B) :
    HasSum (fun i => ⟪fixedBasis i, (star A * B) (fixedBasis i)⟫) ⟪hA.vec, hB.vec⟫ := by
  simp only [mul_apply_eq_comp, inner_star_apply]
  --> ⊢ HasSum (fun i => ⟪A (fixedBasis i), B (fixedBasis i)⟫) ⟪hA.vec, hB.vec⟫
  exact (lp.hasSum_inner (𝕜 := ℂ) hA.vec hB.vec).prod_fiberwise fun i =>
    hasSum_conj_coeff_mul (A (fixedBasis i)) (B (fixedBasis i))

theorem inner_vec (hA : IsHS A) (hB : IsHS B) : ⟪hA.vec, hB.vec⟫ = hsInner A B :=
  (hA.hasSum_inner_vec hB).tsum_eq.symm

theorem add (hA : IsHS A) (hB : IsHS B) : IsHS (A + B) := ⟨entry_add A B ▸ hA.memℓp.add hB.memℓp⟩

theorem sub (hA : IsHS A) (hB : IsHS B) : IsHS (A - B) := ⟨entry_sub A B ▸ hA.memℓp.sub hB.memℓp⟩

theorem smul (hA : IsHS A) (c : ℂ) : IsHS (c • A) := ⟨entry_smul c A ▸ hA.memℓp.const_smul c⟩

theorem neg (hA : IsHS A) : IsHS (-A) := by simpa using hA.smul (-1)

protected theorem star (hA : IsHS A) : IsHS (star A) := by
  simp only [isHS_iff_summable_entry, entry_star, Complex.norm_conj] at hA ⊢
  --> hA : Summable fun p => ‖entry A p‖ ^ 2  ⊢ Summable fun p => ‖entry A p.swap‖ ^ 2
  exact hA.prod_symm

theorem vec_add (hA : IsHS A) (hB : IsHS B) : (hA.add hB).vec = hA.vec + hB.vec :=
  lp.ext (entry_add A B)

theorem vec_sub (hA : IsHS A) (hB : IsHS B) : (hA.sub hB).vec = hA.vec - hB.vec :=
  lp.ext (entry_sub A B)

omit [CompleteSpace H] in
private theorem norm_apply_sq_le (L : H →L[ℂ] H) (v : H) : ‖L v‖ ^ 2 ≤ ‖L‖ ^ 2 * ‖v‖ ^ 2 :=
  (pow_le_pow_left₀ (norm_nonneg _) (L.le_opNorm v) 2).trans_eq (mul_pow ..)

theorem mul_left (hA : IsHS A) (L : H →L[ℂ] H) : IsHS (L * A) :=
  isHS_iff.2 <| ((isHS_iff.1 hA).mul_left _).of_nonneg_of_le (fun _ => sq_nonneg _)
    fun _ => norm_apply_sq_le L _

theorem mul_right (hA : IsHS A) (R : H →L[ℂ] H) : IsHS (A * R) := by
  simpa only [star_mul, star_star] using (hA.star.mul_left (star R)).star

/-- The Hilbert-Schmidt operators form a normed ideal. -/
theorem hsNorm_mul_left_le (hA : IsHS A) (L : H →L[ℂ] H) : hsNorm (L * A) ≤ ‖L‖ * hsNorm A := by
  refine le_of_sq_le_sq ?_ (mul_nonneg (norm_nonneg L) (hsNorm_nonneg A))
  --> ⊢ hsNorm (L * A) ^ 2 ≤ (‖L‖ * hsNorm A) ^ 2
  rw [mul_pow]
  --> ⊢ hsNorm (L * A) ^ 2 ≤ ‖L‖ ^ 2 * hsNorm A ^ 2
  exact hasSum_le (fun _ => norm_apply_sq_le L _) (hA.mul_left L).hasSum_sq
    (hA.hasSum_sq.mul_left _)

theorem hsNorm_mul_right_le (hA : IsHS A) (R : H →L[ℂ] H) : hsNorm (A * R) ≤ hsNorm A * ‖R‖ := by
  simpa only [← star_mul, hsNorm_star, norm_star, mul_comm ‖R‖] using
    hA.star.hsNorm_mul_left_le (star R)

theorem hsNorm_add_le (hA : IsHS A) (hB : IsHS B) : hsNorm (A + B) ≤ hsNorm A + hsNorm B := by
  simpa only [← vec_add, norm_vec] using norm_add_le hA.vec hB.vec

theorem hsNorm_add_sq (hA : IsHS A) (hB : IsHS B) :
    hsNorm (A + B) ^ 2 = hsNorm A ^ 2 + 2 * (hsInner A B).re + hsNorm B ^ 2 := by
  simpa only [← vec_add, norm_vec, inner_vec, RCLike.re_to_complex] using
    norm_add_sq (𝕜 := ℂ) hA.vec hB.vec

theorem hsNorm_sub_sq (hA : IsHS A) (hB : IsHS B) :
    hsNorm (A - B) ^ 2 = hsNorm A ^ 2 - 2 * (hsInner A B).re + hsNorm B ^ 2 := by
  simpa only [← vec_sub, norm_vec, inner_vec, RCLike.re_to_complex] using
    norm_sub_sq (𝕜 := ℂ) hA.vec hB.vec

theorem hsInner_self (hA : IsHS A) : hsInner A A = (hsNorm A ^ 2 : ℝ) := by
  rw [← hA.inner_vec hA, inner_self_eq_norm_sq_to_K, norm_vec, Complex.ofReal_pow]
  --> ⊢ ↑(hsNorm A) ^ 2 = ↑(hsNorm A) ^ 2
  rfl

theorem hsNorm_eq_sqrt (hA : IsHS A) : hsNorm A = √(hsInner A A).re := by
  rw [hA.hsInner_self, Complex.ofReal_re, Real.sqrt_sq (hsNorm_nonneg A)]

theorem norm_hsInner_le (hA : IsHS A) (hB : IsHS B) : ‖hsInner A B‖ ≤ hsNorm A * hsNorm B := by
  simpa only [norm_vec, inner_vec] using norm_inner_le_norm (𝕜 := ℂ) hA.vec hB.vec

theorem norm_trace_mul_le (hA : IsHS A) (hB : IsHS B) : ‖trace (A * B)‖ ≤ hsNorm A * hsNorm B := by
  simpa only [hsInner, star_star, hsNorm_star] using hA.star.norm_hsInner_le hB

theorem hasSum_trace_mul (hA : IsHS A) (hB : IsHS B) :
    HasSum (fun p => entry A p.swap * entry B p) (trace (A * B)) := by
  have h : HasSum (fun p => entry B p * conj (entry (star A) p)) _ :=
    lp.hasSum_inner (𝕜 := ℂ) hA.star.vec hB.vec
  --> h : HasSum (fun p => entry B p * (starRingEnd ℂ) (entry (star A) p)) ⟪⋯.vec, hB.vec⟫
  simpa only [inner_vec, hsInner, star_star, entry_star, Complex.conj_conj,
    mul_comm (entry B _)] using h

theorem trace_mul_comm (hA : IsHS A) (hB : IsHS B) : trace (A * B) = trace (B * A) :=
  (hA.hasSum_trace_mul hB).unique <|
    ((Equiv.prodComm _ _).hasSum_iff.2 (hB.hasSum_trace_mul hA)).congr_fun fun _ => mul_comm ..

end IsHS

/-! ### Operators of trace class -/

/-- `A` is of trace class. -/
structure IsTraceClass (A : H →L[ℂ] H) : Prop where
  summable (L R : H →L[ℂ] H) : Summable fun i => ⟪L (fixedBasis i), A (R (fixedBasis i))⟫

theorem IsHS.isTraceClass_mul (hA : IsHS A) (hB : IsHS B) : IsTraceClass (A * B) where
  summable L R := by
    --> ⊢ Summable fun i => ⟪L (fixedBasis i), (A * B) (R (fixedBasis i))⟫
    simpa only [star_mul, star_star, mul_apply_eq_comp, inner_star_apply] using
      ((hA.star.mul_right L).hasSum_inner_vec (hB.mul_right R)).summable

namespace IsTraceClass

theorem hasSum (hA : IsTraceClass A) :
    HasSum (fun i => ⟪fixedBasis i, A (fixedBasis i)⟫) (trace A) :=
  (hA.summable 1 1).hasSum

theorem zero : IsTraceClass (0 : H →L[ℂ] H) := ⟨fun _ _ => by simp⟩

theorem add (hA : IsTraceClass A) (hB : IsTraceClass B) : IsTraceClass (A + B) :=
  ⟨fun L R => ((hA.summable L R).add (hB.summable L R)).congr fun _ => (inner_add_right ..).symm⟩

theorem sub (hA : IsTraceClass A) (hB : IsTraceClass B) : IsTraceClass (A - B) :=
  ⟨fun L R => ((hA.summable L R).sub (hB.summable L R)).congr fun _ => (inner_sub_right ..).symm⟩

theorem sum {κ : Type*} (s : Finset κ) {A : κ → H →L[ℂ] H} (hA : ∀ j, IsTraceClass (A j)) :
    IsTraceClass (∑ j ∈ s, A j) :=
  s.sum_induction A _ (fun _ _ => add) zero fun j _ => hA j

theorem mul_left (hA : IsTraceClass A) (B : H →L[ℂ] H) : IsTraceClass (B * A) :=
  ⟨fun L R => (hA.summable (star B * L) R).congr fun _ => B.adjoint_inner_left _ _⟩

theorem mul_right (hA : IsTraceClass A) (B : H →L[ℂ] H) : IsTraceClass (A * B) :=
  ⟨fun L R => hA.summable L (B * R)⟩

theorem smul (hA : IsTraceClass A) (c : ℂ) : IsTraceClass (c • A) := hA.mul_left (c • 1)

theorem neg (hA : IsTraceClass A) : IsTraceClass (-A) := hA.mul_left (-1)

protected theorem star (hA : IsTraceClass A) : IsTraceClass (star A) :=
  ⟨fun L R =>
    (hA.summable R L).star.congr fun _ => (inner_conj_symm ..).trans (inner_star_apply ..).symm⟩

theorem isHS_of_star_mul_self (hA : IsTraceClass (star A * A)) : IsHS A :=
  isHS_iff.2 <| (Complex.hasSum_re hA.hasSum).summable.congr fun _ => by
    --> ⊢ ⟪fixedBasis x✝, (star A * A) (fixedBasis x✝)⟫.re = ‖A (fixedBasis x✝)‖ ^ 2
    rw [mul_apply_eq_comp, inner_star_apply, ← inner_self_eq_norm_sq (𝕜 := ℂ), RCLike.re_to_complex]

theorem isHS (hA : IsTraceClass A) : IsHS A := (hA.mul_left _).isHS_of_star_mul_self

theorem trace_add (hA : IsTraceClass A) (hB : IsTraceClass B) : trace (A + B) = trace A + trace B :=
  (tsum_congr fun _ => inner_add_right ..).trans (hA.hasSum.add hB.hasSum).tsum_eq

theorem trace_sub (hA : IsTraceClass A) (hB : IsTraceClass B) : trace (A - B) = trace A - trace B :=
  (tsum_congr fun _ => inner_sub_right ..).trans (hA.hasSum.sub hB.hasSum).tsum_eq

theorem trace_sum {κ : Type*} (s : Finset κ) {A : κ → H →L[ℂ] H} (hA : ∀ j, IsTraceClass (A j)) :
    trace (∑ j ∈ s, A j) = ∑ j ∈ s, trace (A j) :=
  (tsum_congr fun _ => by rw [sum_apply, inner_sum]).trans
    (hasSum_sum fun j _ => (hA j).hasSum).tsum_eq

end IsTraceClass

/-! ### Operators of finite rank -/

/-- The trace of `L† |u⟩⟨v| R`. -/
theorem hasSum_inner_ketBra (L R : H →L[ℂ] H) (u v : H) :
    HasSum (fun i => ⟪L (fixedBasis i), ketBra u v (R (fixedBasis i))⟫) ⟪star R v, star L u⟫ :=
  (hasSum_conj_coeff_mul _ _).congr_fun fun i => by
    --> ⊢ ⟪L (fixedBasis i), (ketBra u v) (R (fixedBasis i))⟫ = ⟪fixedBasis i, (star L) u⟫ * (starRingEnd ℂ) ⟪fixedBasis i, (star R) v⟫
    rw [ketBra_apply, inner_smul_right, inner_star_apply, inner_star_apply, inner_conj_symm,
      mul_comm]

theorem isTraceClass_ketBra (u v : H) : IsTraceClass (ketBra u v) :=
  ⟨fun L R => (hasSum_inner_ketBra L R u v).summable⟩

theorem isHS_ketBra (u v : H) : IsHS (ketBra u v) := (isTraceClass_ketBra u v).isHS

theorem trace_ketBra (u v : H) : trace (ketBra u v) = ⟪v, u⟫ :=
  (hasSum_inner_ketBra 1 1 u v).tsum_eq.trans (by rw [star_one]; /-> ⊢ ⟪1 v, 1 u⟫ = ⟪v, u⟫ -/ rfl)

theorem hsInner_ketBra (A : H →L[ℂ] H) (u v : H) : hsInner A (ketBra u v) = ⟪A v, u⟫ := by
  rw [hsInner, mul_ketBra, trace_ketBra, inner_star_apply]

/-- The Hilbert-Schmidt norm of an operator of rank one. -/
theorem hsNorm_ketBra (u v : H) : hsNorm (ketBra u v) = ‖u‖ * ‖v‖ := by
  refine (sq_eq_sq₀ (hsNorm_nonneg _) (by positivity)).1 ((isHS_ketBra u v).hasSum_sq.unique ?_)
  --> ⊢ HasSum (fun i => ‖(ketBra u v) (fixedBasis i)‖ ^ 2) ((‖u‖ * ‖v‖) ^ 2)
  simpa only [ketBra_apply, norm_smul, mul_pow, norm_inner_symm v, mul_comm] using
    (hasSum_coeff_sq v).mul_left (‖u‖ ^ 2)

/-- The Hilbert-Schmidt norm bounds the operator norm. -/
theorem IsHS.norm_le (hA : IsHS A) : ‖A‖ ≤ hsNorm A := by
  refine A.opNorm_le_of_unit_norm (hsNorm_nonneg A) fun v hv => ?_
  --> v : H;  hv : ‖v‖ = 1  ⊢ ‖A v‖ ≤ hsNorm A
  simpa only [mul_ketBra, hsNorm_ketBra, norm_ketBra, hv, mul_one] using
    hA.hsNorm_mul_right_le (ketBra v v)

/-- The projection onto the basis vectors in `s`. -/
noncomputable def basisProj (s : Finset (BasisIndex H)) : H →L[ℂ] H :=
  ∑ i : s, ketBra (fixedBasis i.1) (fixedBasis i.1)

/-- A Hilbert-Schmidt operator is a limit of operators of finite rank. -/
theorem IsHS.tendsto_mul_basisProj (hA : IsHS A) :
    Tendsto (fun s => hsNorm (A - A * basisProj s)) atTop (𝓝 0) := by
  have h := (tendsto_tsum_compl_atTop_zero fun i => ‖A (fixedBasis i)‖ ^ 2).sqrt
  --> h : Tendsto (fun x => √(∑' (a : { x_1 // x_1 ∉ x }), ‖A (fixedBasis ↑a)‖ ^ 2)) atTop (𝓝 √0)
  rw [Real.sqrt_zero] at h
  --> h : Tendsto (fun x => √(∑' (a : { x_1 // x_1 ∉ x }), ‖A (fixedBasis ↑a)‖ ^ 2)) atTop (𝓝 0)
  refine h.congr fun s => ?_
  --> s : Finset (BasisIndex H)
  --> ⊢ √(∑' (a : { x // x ∉ s }), ‖A (fixedBasis ↑a)‖ ^ 2) = hsNorm (A - A * basisProj s)
  rw [← Real.sqrt_sq (hsNorm_nonneg _), ← (hA.sub (hA.mul_right _)).hasSum_sq.tsum_eq, basisProj,
    s.sum_coe_sort fun i => ketBra (fixedBasis i) (fixedBasis i)]
  --> ⊢ … = √(∑' (b : BasisIndex H), ‖(A - A * ∑ i ∈ s, ketBra (fixedBasis i) (fixedBasis i)) (fixedBasis b)‖ ^ 2)
  refine congrArg _
    ((tsum_subtype {i | i ∉ s} fun i => ‖A (fixedBasis i)‖ ^ 2).trans (tsum_congr fun i => ?_))
  --> i : BasisIndex H
  --> ⊢ {i | i ∉ s}.indicator (fun i => ‖A (fixedBasis i)‖ ^ 2) i = ‖… (fixedBasis i)‖ ^ 2
  by_cases hi : i ∈ s <;> simp [hi, inner_fixedBasis]

attribute [irreducible] trace hsNorm

/-- Pythagoras's theorem, for the parts of `A` on a subspace and on its complement. -/
theorem IsHS.hsNorm_sq_eq_add {E : H →L[ℂ] H} (hA : IsHS A) (hE : IsStarProjection E) :
    hsNorm A ^ 2 = hsNorm (A * E) ^ 2 + hsNorm (A * (1 - E)) ^ 2 := by
  have := (hA.mul_right E).star.hsNorm_add_sq (hA.mul_right (1 - E)).star
  --> this : hsNorm (star (A * E) + star (A * (1 - E))) ^ 2 = hsNorm (star (A * E)) ^ 2 + 2 * (hsInner (star (A * E)) (star (A * (1 - E)))).re + hsNorm (star (A * (1 - E))) ^ 2
  rw [← star_add, ← mul_add, add_sub_cancel, mul_one, hsInner, star_star] at this
  --> this : hsNorm (star A) ^ 2 = hsNorm (star (A * E)) ^ 2 + 2 * (trace (A * E * star (A * (1 - E)))).re + hsNorm (star (A * (1 - E))) ^ 2
  simp only [hsNorm_star] at this
  --> this : hsNorm A ^ 2 = hsNorm (A * E) ^ 2 + 2 * (trace (A * E * star (A * (1 - E)))).re + hsNorm (A * (1 - E)) ^ 2
  rw [this, star_mul, hE.one_sub.2.star_eq, mul_assoc, ← mul_assoc E, hE.mul_one_sub_self]
  --> ⊢ hsNorm (A * E) ^ 2 + 2 * (trace (A * (0 * star A))).re + hsNorm (A * (1 - E)) ^ 2 = …
  simp [trace]

variable {a b : ℝ}

/-! ### Explicit bounds -/

/-- The Hilbert-Schmidt norm of `A` is at most `a`. -/
structure HSLe (A : H →L[ℂ] H) (a : ℝ) : Prop where
  isHS : IsHS A
  le : hsNorm A ≤ a

theorem IsHS.hsLe (h : IsHS A) : HSLe A (hsNorm A) := ⟨h, le_rfl⟩

theorem IsHS.hsLe_sqrt (h : IsHS A) (ha : hsNorm A ^ 2 ≤ a) : HSLe A √a :=
  ⟨h, Real.le_sqrt_of_sq_le ha⟩

namespace HSLe

variable (h : HSLe A a)
include h

theorem nonneg : 0 ≤ a := (hsNorm_nonneg A).trans h.le

theorem sq_le : hsNorm A ^ 2 ≤ a ^ 2 := pow_le_pow_left₀ (hsNorm_nonneg A) h.le 2

theorem norm_le : ‖A‖ ≤ a := h.isHS.norm_le.trans h.le

theorem mono (hab : a ≤ b) : HSLe A b := ⟨h.isHS, h.le.trans hab⟩

theorem congr (hAB : A = B) : HSLe B a := hAB ▸ h

theorem neg : HSLe (-A) a := ⟨h.isHS.neg, (hsNorm_neg A).trans_le h.le⟩

protected theorem star : HSLe (star A) a := ⟨h.isHS.star, (hsNorm_star A).trans_le h.le⟩

theorem add (h' : HSLe B b) : HSLe (A + B) (a + b) :=
  ⟨h.isHS.add h'.isHS, (h.isHS.hsNorm_add_le h'.isHS).trans (add_le_add h.le h'.le)⟩

theorem sub (h' : HSLe B b) : HSLe (A - B) (a + b) := sub_eq_add_neg A B ▸ h.add h'.neg

theorem mul_left (hB : ‖B‖ ≤ b) : HSLe (B * A) (b * a) :=
  ⟨h.isHS.mul_left B, (h.isHS.hsNorm_mul_left_le B).trans
    (mul_le_mul hB h.le (hsNorm_nonneg A) ((norm_nonneg B).trans hB))⟩

theorem mul_right (hB : ‖B‖ ≤ b) : HSLe (A * B) (a * b) :=
  ⟨h.isHS.mul_right B,
    (h.isHS.hsNorm_mul_right_le B).trans (mul_le_mul h.le hB (norm_nonneg B) h.nonneg)⟩

theorem contract_left (hB : ‖B‖ ≤ 1) : HSLe (B * A) a := one_mul a ▸ h.mul_left hB

theorem contract_right (hB : ‖B‖ ≤ 1) : HSLe (A * B) a := mul_one a ▸ h.mul_right hB

end HSLe

end Jellium.Math

end Jellium.Math.Operator.HilbertSchmidt

section Jellium.Math.Operator.Fredholm

/-!
# The Fredholm determinant

The determinant of an operator is the limit of the determinants of its finite sections. The limit
exists for a perturbation of the identity of finite rank, and hence for one of trace class, because
the regularised determinant is Lipschitz uniformly in the dimension.

A *finite section* is the matrix between finitely many vectors of a fixed basis. We need these
determinants because the mean of a one-body phase in an infinite Fermi sea is one.

## Main statements

* `HasDet.tendsto_det`: the sections converge. This carries facts about matrices over to operators.
* `HasDet.fredholmDet_mul`: the determinant is multiplicative.
* `IsTraceClass.exists_log_fredholmDet`: `log det (1 + A) = tr A - tr A² / 2 + ⋯`, with explicit
  errors.
-/

open Filter Topology
open scoped Shortcuts ComplexConjugate ComplexInnerProductSpace Matrix Matrix.Norms.Frobenius

namespace Jellium.Math

variable {H : Type*} [NormedAddCommGroup H] [InnerProductSpace ℂ H] [CompleteSpace H]
  {A B S T : H →L[ℂ] H} {κ : Type*} [Fintype κ] [DecidableEq κ]

/-- The matrix of `A` between the basis vectors in `s`. -/
noncomputable def finiteSection (s : Finset (BasisIndex H)) (A : H →L[ℂ] H) : Matrix s s ℂ :=
  .of fun i j => ⟪fixedBasis i.1, A (fixedBasis j.1)⟫

section Sections

variable (s : Finset (BasisIndex H))

theorem finiteSection_add : finiteSection s (A + B) = finiteSection s A + finiteSection s B :=
  Matrix.ext fun _ _ => inner_add_right ..

theorem finiteSection_sub : finiteSection s (A - B) = finiteSection s A - finiteSection s B :=
  Matrix.ext fun _ _ => inner_sub_right ..

theorem finiteSection_one : finiteSection s 1 = 1 :=
  Matrix.ext fun i j => (inner_fixedBasis i.1 j.1).trans (if_congr Subtype.ext_iff.symm rfl rfl)

theorem finiteSection_star : finiteSection s (star A) = (finiteSection s A)ᴴ :=
  Matrix.ext fun i j => entry_star A (j, i)

omit [DecidableEq κ] in
theorem finiteSection_sum_ketBra (u v : κ → H) :
    finiteSection s (∑ a, ketBra (u a) (v a)) =
      (Matrix.of fun (i : s) a => ⟪fixedBasis i.1, u a⟫) *
        Matrix.of fun a (j : s) => ⟪v a, fixedBasis j.1⟫ := by
  ext i j
  --> i j : ↥s  ⊢ finiteSection s (∑ a, ketBra (u a) (v a)) i j = (… * …) i j
  simp only [finiteSection, Matrix.of_apply, Matrix.mul_apply, sum_apply, inner_sum, ketBra_apply,
    inner_smul_right, mul_comm]

theorem mul_basisProj :
    A * basisProj s = ∑ i : s, ketBra (A (fixedBasis i.1)) (fixedBasis i.1) := by
  simp only [basisProj, Finset.mul_sum, mul_ketBra]

theorem finiteSection_mul_finiteSection :
    finiteSection s A * finiteSection s B = finiteSection s (A * basisProj s * B) := by
  ext i j
  --> i j : ↥s  ⊢ (finiteSection s A * finiteSection s B) i j = finiteSection s (A * basisProj s * B) i j
  simp only [finiteSection, Matrix.of_apply, Matrix.mul_apply, mul_basisProj, mul_apply_eq_comp,
    sum_apply, inner_sum, ketBra_apply, inner_smul_right, mul_comm]

/-- A finite section has at most the Hilbert-Schmidt norm of the operator. -/
theorem IsHS.norm_finiteSection_le (hA : IsHS A) : ‖finiteSection s A‖ ≤ hsNorm A := by
  refine le_of_sq_le_sq
    ((sum_le_hasSum (s ×ˢ s) (fun _ _ => sq_nonneg _) hA.hasSum_entry_sq).trans_eq' ?_)
    (hsNorm_nonneg A)
  --> ⊢ ∑ i ∈ s ×ˢ s, ‖entry A i‖ ^ 2 = ‖finiteSection s A‖ ^ 2
  simp only [frobenius_sq, Finset.sum_product_right, ← s.sum_coe_sort]
  --> ⊢ ∑ i, ∑ i_1, ‖entry A (↑i_1, ↑i)‖ ^ 2 = ∑ i, ∑ j, ‖finiteSection s A i j‖ ^ 2
  rfl

theorem IsHS.norm_regDet_finiteSection_sub_le (hA : IsHS A) (hB : IsHS B) :
    ‖regDet (finiteSection s A) - regDet (finiteSection s B)‖ ≤
      detConst (hsNorm A + hsNorm (A - B)) * hsNorm (A - B) := by
  have h := (hA.sub hB).norm_finiteSection_le s
  --> h : ‖finiteSection s (A - B)‖ ≤ hsNorm (A - B)
  rw [finiteSection_sub] at h
  --> h : ‖finiteSection s A - finiteSection s B‖ ≤ hsNorm (A - B)
  exact (norm_regDet_sub_le _ _).trans
    (mul_le_mul (detConst_mono (by positivity) (add_le_add (hA.norm_finiteSection_le s) h)) h
      (norm_nonneg _) (detConst_pos _).le)

end Sections

theorem tendsto_sum_coe_of_hasSum {ι : Type*} {f : ι → ℂ} {a : ℂ} (h : HasSum f a) :
    Tendsto (fun s : Finset ι => ∑ i : s, f i) atTop (𝓝 a) :=
  Tendsto.congr (fun s => (s.sum_coe_sort f).symm) h

theorem IsTraceClass.tendsto_trace (hA : IsTraceClass A) :
    Tendsto (fun s => (finiteSection s A).trace) atTop (𝓝 (trace A)) :=
  tendsto_sum_coe_of_hasSum hA.hasSum

theorem IsHS.tendsto_trace_mul (hA : IsHS A) (hB : IsHS B) :
    Tendsto (fun s => (finiteSection s A * finiteSection s B).trace) atTop (𝓝 (trace (A * B))) := by
  refine (Tendsto.comp (hA.hasSum_trace_mul hB)
    (tendsto_finsetProd_atTop.comp tendsto_atTop_diagonal)).congr fun s => ?_
  --> s : Finset (BasisIndex H)
  --> ⊢ ((fun s => ∑ b ∈ s, (fun p => entry A p.swap * entry B p) b) ∘ (fun p => p.1 ×ˢ p.2) ∘ fun a => (a, a)) s = …
  simp only [Function.comp_apply, Finset.sum_product, ← s.sum_coe_sort]
  --> ⊢ ∑ i, ∑ i_1, entry A (↑i, ↑i_1).swap * entry B (↑i, ↑i_1) = (finiteSection s A * finiteSection s B).trace
  rfl

omit [Fintype κ] [DecidableEq κ] in
theorem tendsto_gram (u v : κ → H) :
    Tendsto (fun s : Finset (BasisIndex H) =>
        Matrix.of fun a b => ∑ i : s, ⟪v a, fixedBasis i.1⟫ * ⟪fixedBasis i.1, u b⟫)
      atTop (𝓝 (.of fun a b => ⟪v a, u b⟫)) :=
  tendsto_pi_nhds.2 fun a => tendsto_pi_nhds.2 fun b =>
    tendsto_sum_coe_of_hasSum (fixedBasis.hasSum_inner_mul_inner (v a) (u b))

theorem tendsto_regDet_sum_ketBra (u v : κ → H) :
    Tendsto (fun s => regDet (finiteSection s (∑ a, ketBra (u a) (v a)))) atTop
      (𝓝 (regDet (.of fun a b => ⟪v a, u b⟫))) :=
  ((continuous_regDet.tendsto _).comp (tendsto_gram u v)).congr fun s => by
    --> ⊢ (regDet ∘ fun s => Matrix.of fun a b => ∑ i, ⟪v a, fixedBasis ↑i⟫ * ⟪fixedBasis ↑i, u b⟫) s = regDet (finiteSection s (∑ a, ketBra (u a) (v a)))
    rw [finiteSection_sum_ketBra, regDet_mul_comm]
    --> ⊢ … = regDet ((Matrix.of fun a j => ⟪v a, fixedBasis ↑j⟫) * Matrix.of fun i a => ⟪fixedBasis ↑i, u a⟫)
    rfl

theorem tendsto_detConst_mul (r : ℝ) : Tendsto (fun ε => detConst (r + ε) * ε) (𝓝 0) (𝓝 0) :=
  Continuous.tendsto' (by fun_prop) _ _ (mul_zero _)

/-! ### The limit of the sections -/

/-- The regularised determinant of `1 + A`, for a Hilbert-Schmidt operator `A`. -/
noncomputable def carlemanDet (A : H →L[ℂ] H) : ℂ :=
  limUnder atTop fun s => regDet (finiteSection s A)

/-- The determinant of `T`, if `T - 1` is of trace class. -/
noncomputable def fredholmDet (T : H →L[ℂ] H) : ℂ :=
  carlemanDet (T - 1) * Complex.exp (trace (T - 1))

theorem fredholmDet_one_add (A : H →L[ℂ] H) :
    fredholmDet (1 + A) = carlemanDet A * Complex.exp (trace A) := by
  rw [fredholmDet, add_sub_cancel_left]

theorem carlemanDet_sum_ketBra (u v : κ → H) :
    carlemanDet (∑ a, ketBra (u a) (v a)) = regDet (.of fun a b => ⟪v a, u b⟫) :=
  (tendsto_regDet_sum_ketBra u v).limUnder_eq

/-- The determinant for a perturbation of finite rank. -/
theorem fredholmDet_one_add_sum_ketBra (u v : κ → H) :
    fredholmDet (1 + ∑ a, ketBra (u a) (v a)) = (1 + Matrix.of fun a b => ⟪v a, u b⟫).det := by
  simp only [fredholmDet_one_add, carlemanDet_sum_ketBra, ← regDet_mul_exp, trace_ketBra,
    IsTraceClass.trace_sum _ fun a => isTraceClass_ketBra (u a) (v a)]
  --> ⊢ regDet (Matrix.of fun a b => ⟪v a, u b⟫) * Complex.exp (∑ x, ⟪v x, u x⟫) = regDet (Matrix.of fun a b => ⟪v a, u b⟫) * Complex.exp (Matrix.of fun a b => ⟪v a, u b⟫).trace
  rfl

theorem fredholmDet_one : fredholmDet (1 : H →L[ℂ] H) = 1 := by
  simpa only [Fin.sum_univ_zero, add_zero, Matrix.det_fin_zero] using
    fredholmDet_one_add_sum_ketBra (H := H) ![] ![]

attribute [irreducible] carlemanDet fredholmDet

namespace IsHS

/-- The regularised determinants of the finite sections converge. -/
theorem tendsto_regDet (hA : IsHS A) :
    Tendsto (fun s => regDet (finiteSection s A)) atTop (𝓝 (carlemanDet A)) := by
  rw [carlemanDet]
  --> ⊢ Tendsto (fun s => regDet (finiteSection s A)) atTop (𝓝 (atTop.limUnder fun s => regDet (finiteSection s A)))
  refine CauchySeq.tendsto_limUnder (Metric.cauchySeq_iff'.2 fun ε hε => ?_)
  --> ε : ℝ;  hε : ε > 0
  --> ⊢ ∃ N, ∀ n ⊇ N, dist (regDet (finiteSection n A)) (regDet (finiteSection N A)) < ε
  have hε' : 0 < ε / 3 := by positivity
  -- Approximate `A` by an operator of finite rank, for which we know the limit. That changes all
  -- sections uniformly little.
  obtain ⟨t, ht⟩ := (((tendsto_detConst_mul (hsNorm A)).comp
    hA.tendsto_mul_basisProj).eventually_lt_const hε').exists
  --> t : Finset (BasisIndex H)
  --> ht : ((fun ε => detConst (hsNorm A + ε) * ε) ∘ fun s => hsNorm (A - A * basisProj s)) t < ε / 3
  have h (s) := (hA.norm_regDet_finiteSection_sub_le s (hA.mul_right (basisProj t))).trans_lt ht
  --> h : ∀ (s : Finset (BasisIndex H)), ‖regDet (finiteSection s A) - regDet (finiteSection s (A * basisProj t))‖ < ε / 3
  simp only [mul_basisProj, ← dist_eq_norm] at h
  --> h : ∀ (s : Finset (BasisIndex H)), dist (regDet (finiteSection s A)) (regDet (finiteSection s (∑ i, ketBra (A (fixedBasis ↑i)) (fixedBasis ↑i)))) < ε / 3
  obtain ⟨s₀, hs₀⟩ := Metric.cauchySeq_iff'.1
    (tendsto_regDet_sum_ketBra (fun i : t => A (fixedBasis i.1)) (fixedBasis ·.1)).cauchySeq _ hε'
  --> s₀ : Finset (BasisIndex H)
  --> hs₀ : ∀ n ⊇ s₀, dist (regDet (finiteSection n (∑ a, ketBra (A (fixedBasis ↑a)) (fixedBasis ↑a)))) (regDet (finiteSection s₀ (∑ a, ketBra (A (fixedBasis ↑a)) (fixedBasis ↑a)))) < ε / 3
  exact ⟨s₀, fun s hs => (dist_triangle4_right ..).trans_lt
    ((add_lt_add (add_lt_add (h s) (h s₀)) (hs₀ s hs)).trans_eq (add_thirds ε))⟩

theorem norm_carlemanDet_le (hA : IsHS A) : ‖carlemanDet A‖ ≤ Real.exp (hsNorm A ^ 2 / 2) :=
  le_of_tendsto' hA.tendsto_regDet.norm fun s =>
    (norm_regDet_le _).trans (by gcongr; /-> ⊢ ‖finiteSection s A‖ ≤ hsNorm A -/ exact hA.norm_finiteSection_le s)

theorem norm_carlemanDet_sub_le (hA : IsHS A) (hB : IsHS B) :
    ‖carlemanDet A - carlemanDet B‖ ≤ detConst (hsNorm A + hsNorm (A - B)) * hsNorm (A - B) :=
  le_of_tendsto' (hA.tendsto_regDet.sub hB.tendsto_regDet).norm
    fun s => hA.norm_regDet_finiteSection_sub_le s hB

theorem norm_carlemanDet_sub_one_le (hA : IsHS A) :
    ‖carlemanDet A - 1‖ ≤ detConst (hsNorm A) * hsNorm A ^ 2 :=
  le_of_tendsto' (hA.tendsto_regDet.sub_const 1).norm fun s => by
    --> ⊢ ‖regDet (finiteSection s A) - 1‖ ≤ detConst (hsNorm A) * hsNorm A ^ 2
    have := hA.norm_finiteSection_le s
    --> this : ‖finiteSection s A‖ ≤ hsNorm A
    have := detConst_pos (hsNorm A)
    --> this : 0 < detConst (hsNorm A)
    exact (norm_regDet_sub_one_le _).trans (by gcongr)

end IsHS

/-! ### The algebra of determinants -/

/-- `T` differs from the identity by an operator of trace class, so it has a determinant. -/
structure HasDet (T : H →L[ℂ] H) : Prop where
  sub_one : IsTraceClass (T - 1)

namespace HasDet

theorem one : HasDet (1 : H →L[ℂ] H) := ⟨by rw [sub_self]; /-> ⊢ IsTraceClass 0 -/ exact .zero⟩

theorem add (hT : HasDet T) (hA : IsTraceClass A) : HasDet (T + A) :=
  ⟨by rw [add_sub_right_comm]; /-> ⊢ IsTraceClass (T - 1 + A) -/ exact hT.sub_one.add hA⟩

theorem sub (hT : HasDet T) (hA : IsTraceClass A) : HasDet (T - A) :=
  ⟨by rw [sub_right_comm]; /-> ⊢ IsTraceClass (T - 1 - A) -/ exact hT.sub_one.sub hA⟩

theorem mul (hS : HasDet S) (hT : HasDet T) : HasDet (S * T) := by
  simpa only [mul_sub_one, add_sub_cancel] using hS.add (hT.sub_one.mul_left S)

protected theorem star (hT : HasDet T) : HasDet (star T) :=
  ⟨by simpa only [star_sub, star_one] using hT.sub_one.star⟩

theorem tendsto_det (hT : HasDet T) :
    Tendsto (fun s => (finiteSection s T).det) atTop (𝓝 (fredholmDet T)) :=
  fredholmDet.eq_1 T ▸ (hT.sub_one.isHS.tendsto_regDet.mul hT.sub_one.tendsto_trace.cexp).congr
    fun s => by rw [regDet_mul_exp, finiteSection_sub, finiteSection_one, add_sub_cancel]

theorem fredholmDet_star (hT : HasDet T) : fredholmDet (star T) = conj (fredholmDet T) :=
  tendsto_nhds_unique hT.star.tendsto_det <|
    hT.tendsto_det.star.congr fun s => by rw [finiteSection_star, Matrix.det_conjTranspose]

/-- The determinant is multiplicative. -/
theorem fredholmDet_mul (hS : HasDet S) (hT : HasDet T) :
    fredholmDet (S * T) = fredholmDet S * fredholmDet T := by
  refine tendsto_nhds_unique ?_ (hS.tendsto_det.mul hT.tendsto_det)
  --> ⊢ Tendsto (fun x => (finiteSection x S).det * (finiteSection x T).det) atTop (𝓝 (fredholmDet (S * T)))
  obtain ⟨A, hA, rfl⟩ : ∃ A, IsTraceClass A ∧ 1 + A = S := ⟨_, hS.sub_one, add_sub_cancel ..⟩
  --> ⊢ Tendsto (fun x => (finiteSection x (1 + A)).det * (finiteSection x T).det) atTop (𝓝 (fredholmDet ((1 + A) * T)))
  obtain ⟨B, hB, rfl⟩ : ∃ B, IsTraceClass B ∧ 1 + B = T := ⟨_, hT.sub_one, add_sub_cancel ..⟩
  --> ⊢ Tendsto (fun x => (finiteSection x (1 + A)).det * (finiteSection x (1 + B)).det) atTop (𝓝 (fredholmDet ((1 + A) * (1 + B))))
  have hC (L) := ((hA.add hB).add (hB.mul_left L)).isHS
  -- A product of sections has the projection on the section between its factors. In the limit we
  -- can drop that.
  --> hC : ∀ (L : H →L[ℂ] H), IsHS (A + B + L * B)
  have hd : Tendsto (fun s => hsNorm (A + B + A * B - (A + B + A * basisProj s * B)))
      atTop (𝓝 0) := by
    simp only [add_sub_add_left_eq_sub, ← sub_mul]
    --> ⊢ Tendsto (fun s => hsNorm ((A - A * basisProj s) * B)) atTop (𝓝 0)
    exact squeeze_zero (fun _ => hsNorm_nonneg _)
      (fun s => (hA.sub (hA.mul_right (basisProj s))).isHS.hsNorm_mul_right_le B)
      (by simpa only [zero_mul] using hA.isHS.tendsto_mul_basisProj.mul_const ‖B‖)
  -- Take the limits of the regularised determinant and of the trace separately.
  have h := ((hC A).tendsto_regDet.sub
    (squeeze_zero_norm (fun s => (hC A).norm_regDet_finiteSection_sub_le s (hC (A * basisProj s)))
      ((tendsto_detConst_mul _).comp hd))).mul
    ((hA.add hB).tendsto_trace.add (hA.isHS.tendsto_trace_mul hB.isHS)).cexp
  --> h : Tendsto (fun x => (regDet (finiteSection x (A + B + A * B)) - (regDet (finiteSection x (A + B + A * B)) - regDet (finiteSection x (A + B + A * basisProj x * B)))) * Complex.exp ((finiteSection x (A + B)).trace + (finiteSection x A * finiteSection x B).trace)) atTop (𝓝 ((carlemanDet (A + B + A * B) - 0) * Complex.exp (trace (A + B) + trace (A * B))))
  simp only [sub_sub_cancel, sub_zero, finiteSection_add, ← finiteSection_mul_finiteSection,
    ← Matrix.trace_add, regDet_mul_exp, ← (hA.add hB).trace_add (hB.mul_left A),
    ← fredholmDet_one_add] at h
  --> h : Tendsto (fun x => (1 + (finiteSection x A + finiteSection x B + finiteSection x A * finiteSection x B)).det) atTop (𝓝 (fredholmDet (1 + (A + B + A * B))))
  simpa only [← Matrix.det_mul, finiteSection_add, finiteSection_one, mul_add, add_mul, one_mul,
    mul_one, add_assoc] using h

theorem fredholmDet_ne_zero (hT : HasDet T) (h : IsUnit T) : fredholmDet T ≠ 0 := by
  obtain ⟨R, hR⟩ := h.exists_right_inv
  --> R : H →L[ℂ] H;  hR : T * R = 1
  have : HasDet R := by
    simpa only [sub_one_mul, hR, sub_sub_cancel] using one.sub (hT.sub_one.mul_right R)
  exact left_ne_zero_of_mul_eq_one (by rw [← hT.fredholmDet_mul this, hR, fredholmDet_one])

/-- The Fredholm alternative: a left inverse is a right inverse. -/
theorem mul_eq_one_comm (hT : HasDet T) (h : S * T = 1) : T * S = 1 := by
  have hS : HasDet S := by
    simpa only [mul_sub_one, h, sub_sub_cancel] using one.sub (hT.sub_one.mul_left S)
  have h₀ : fredholmDet S ≠ 0 :=
    left_ne_zero_of_mul_eq_one (by rw [← hS.fredholmDet_mul hT, h, fredholmDet_one])
  -- `S` is injective: if `S v = 0`, then `S (1 + |v⟩⟨v|) = S`, and the determinants give
  -- `1 + ‖v‖² = 1`.
  refine ContinuousLinearMap.ext fun w =>
    (injective_iff_map_eq_zero S).2 (fun v hv => ?_) (DFunLike.congr_fun h (S w))
  --> w v : H;  hv : S v = 0  ⊢ v = 0
  have key := hS.fredholmDet_mul (one.add (.sum .univ fun _ : Unit => isTraceClass_ketBra v v))
  --> key : fredholmDet (S * (1 + ∑ j, ketBra v v)) = fredholmDet S * fredholmDet (1 + ∑ j, ketBra v v)
  rw [fredholmDet_one_add_sum_ketBra, Fintype.sum_unique, mul_one_add, mul_ketBra, hv,
    ← zero_smul ℂ v, ← smul_ketBra, zero_smul, add_zero, left_eq_mul₀ h₀, Matrix.det_unique] at key
  --> key : (1 + Matrix.of fun a b => ⟪v, v⟫) default default = 1
  simpa using key

/-- Jacobi's formula. -/
theorem hasDerivAt_fredholmDet (hT : HasDet T) (hA : IsTraceClass A) :
    HasDerivAt (fun z : ℂ => fredholmDet (T * (1 + z • A))) (fredholmDet T * trace A) 0 := by
  have hb (z : ℂ) := (hA.isHS.smul z).norm_carlemanDet_sub_one_le
  --> hb : ∀ (z : ℂ), ‖carlemanDet (z • A) - 1‖ ≤ detConst (hsNorm (z • A)) * hsNorm (z • A) ^ 2
  simp only [hsNorm_smul] at hb
  --> hb : ∀ (z : ℂ), ‖carlemanDet (z • A) - 1‖ ≤ detConst (‖z‖ * hsNorm A) * (‖z‖ * hsNorm A) ^ 2
  simp only [hT.fredholmDet_mul (one.add (hA.smul _)), fredholmDet_one_add, trace_smul]
  --> ⊢ HasDerivAt (fun z => fredholmDet T * (carlemanDet (z • A) * Complex.exp (z * trace A))) (fredholmDet T * trace A) 0
  obtain ⟨f, hf⟩ : ∃ f : ℂ → ℂ, ∀ z : ℂ, carlemanDet (z • A) = f z := ⟨_, fun _ => rfl⟩
  simp only [hf] at hb ⊢
  --> hb : ∀ (z : ℂ), ‖f z - 1‖ ≤ detConst (‖z‖ * hsNorm A) * (‖z‖ * hsNorm A) ^ 2
  --> ⊢ HasDerivAt (fun z => fredholmDet T * (f z * Complex.exp (z * trace A))) (fredholmDet T * trace A) 0
  have h₀ : f 0 = 1 := by simpa [sub_eq_zero] using hb 0
  -- The regularised determinant has no linear term, so only the exponential of the trace
  -- contributes.
  have h : HasDerivAt f 0 0 := by
    simp only [hasDerivAt_iff_tendsto, sub_zero, smul_zero, h₀]
    --> ⊢ Tendsto (fun x' => ‖x'‖⁻¹ * ‖f x' - 1‖) (𝓝 0) (𝓝 0)
    refine squeeze_zero (g := fun z => detConst (‖z‖ * hsNorm A) * hsNorm A ^ 2 * ‖z‖)
      (fun _ => by positivity) (fun z => ?_) (Continuous.tendsto' (by fun_prop) _ _ (by simp))
    --> z : ℂ  ⊢ ‖z‖⁻¹ * ‖f z - 1‖ ≤ detConst (‖z‖ * hsNorm A) * hsNorm A ^ 2 * ‖z‖
    exact (mul_le_mul_of_nonneg_left (hb z) (by positivity)).trans_eq (by field)
  exact ((h.fun_mul (hasDerivAt_mul_const _).cexp).congr_deriv (by simp [h₀])).const_mul _

end HasDet

/-! ### The logarithm of the determinant -/

theorem IsHS.norm_trace_sandwich_le (hA : IsHS A) (B : H →L[ℂ] H) :
    ‖trace (A * B * A)‖ ≤ hsNorm A ^ 2 * ‖B‖ :=
  ((hA.mul_right B).norm_trace_mul_le hA).trans <|
    (mul_le_mul_of_nonneg_right (hA.hsNorm_mul_right_le B) (hsNorm_nonneg A)).trans_eq (by ring)

theorem IsHS.norm_trace_pow_le (hA : IsHS A) (k : ℕ) :
    ‖trace (A ^ (k + 2))‖ ≤ hsNorm A ^ 2 * ‖A‖ ^ k := by
  rw [pow_succ, pow_succ' A]
  --> ⊢ ‖trace (A * A ^ k * A)‖ ≤ hsNorm A ^ 2 * ‖A‖ ^ k
  refine (hA.norm_trace_sandwich_le _).trans (mul_le_mul_of_nonneg_left ?_ (sq_nonneg _))
  --> ⊢ ‖A ^ k‖ ≤ ‖A‖ ^ k
  rcases k.eq_zero_or_pos with rfl | hk
  --> ⊢ ‖A ^ 0‖ ≤ ‖A‖ ^ 0
  · rw [pow_zero, pow_zero]; /-> ⊢ ‖1‖ ≤ 1 -/ exact ContinuousLinearMap.norm_id_le
  --> hk : k > 0
  · exact norm_pow_le' A hk

/-- Jacobi's formula for the derivative of a determinant, with the inverse as a geometric series. -/
theorem IsTraceClass.hasDerivAt_fredholmDet_one_sub (hA : IsTraceClass A) {z : ℂ}
    (hz : ‖z‖ * ‖A‖ < 1) :
    HasDerivAt (fun z : ℂ => fredholmDet (1 - z • A))
      (-(fredholmDet (1 - z • A) * (trace A + ∑' k, trace (A ^ (k + 2)) * z ^ (k + 1)))) z := by
  rw [← norm_smul] at hz
  --> hz : ‖z • A‖ < 1
  obtain ⟨R, hR, hinv⟩ : ∃ R, HasSum ((z • A) ^ ·) R ∧ (1 - z • A) * R = 1 :=
    ⟨_, (summable_geometric_of_norm_lt_one hz).hasSum, mul_neg_geom_series _ hz⟩
  -- The trace isn't continuous in the operator norm, but it is between two factors `A`. So we can
  -- sum the series inside it.
  let τ : (H →L[ℂ] H) →+ ℂ := .mk' (fun B => trace (A * B * A)) fun B C => by
    --> B C : H →L[ℂ] H  ⊢ trace (A * (B + C) * A) = trace (A * B * A) + trace (A * C * A)
    rw [mul_add, add_mul, (hA.mul_left _).trace_add (hA.mul_left _)]
  have hs : HasSum (fun k => z * trace (A * (z • A) ^ k * A)) (z * trace (A * R * A)) :=
    (hR.map τ (AddMonoidHomClass.continuous_of_bound τ _ hA.isHS.norm_trace_sandwich_le)).mul_left z
  simp only [smul_pow, mul_smul_comm, smul_mul_assoc, trace_smul, ← mul_assoc, ← pow_succ',
    ← pow_succ] at hs
  --> hs : HasSum (fun k => z ^ (k + 1) * trace (A ^ (k + 1 + 1))) (z * trace (A * R * A))
  simp only [mul_comm (z ^ _)] at hs
  --> hs : HasSum (fun k => trace (A ^ (k + 1 + 1)) * z ^ (k + 1)) (z * trace (A * R * A))
  have hRA : A + z • (A * R * A) = R * A := by
    rw [one_sub_mul, sub_eq_iff_eq_add] at hinv
    --> hinv : R = 1 + z • A * R
    conv_rhs => rw [hinv, one_add_mul, smul_mul_assoc, smul_mul_assoc]
  have h := (HasDet.one.sub (hA.smul z)).hasDerivAt_fredholmDet (hA.mul_left R)
  --> h : HasDerivAt (fun z_1 => fredholmDet ((1 - z • A) * (1 + z_1 • (R * A)))) (fredholmDet (1 - z • A) * trace (R * A)) 0
  rw [← sub_self z] at h
  --> h : HasDerivAt … … (z - z)
  rw [hs.tsum_eq, ← trace_smul, ← hA.trace_add ((hA.mul_left _).smul z), hRA]
  --> ⊢ HasDerivAt (fun z => fredholmDet (1 - z • A)) (-(fredholmDet (1 - z • A) * trace (R * A))) z
  refine (h.comp_const_sub z z).congr_of_eventuallyEq (.of_forall fun w => congrArg fredholmDet ?_)
  --> w : ℂ  ⊢ 1 - w • A = (1 - z • A) * (1 + (z - w) • (R * A))
  rw [mul_one_add, mul_smul_comm, ← mul_assoc, hinv, one_mul, sub_smul, sub_add_sub_cancel]

/-- **Plemelj's formula**: `log det (1 - A) = -∑ tr (Aᵏ) / k`. -/
theorem IsTraceClass.fredholmDet_one_sub (hA : IsTraceClass A) (h : ‖A‖ < 1) :
    ∃ δ, HasSum (fun k : ℕ => trace (A ^ (k + 2)) / (k + 2 : ℕ)) δ ∧
      fredholmDet (1 - A) = Complex.exp (-(trace A + δ)) := by
  obtain ⟨r, hr, hrA⟩ :=
    ((continuous_mul_const ‖A‖).tendsto' 1 _ (one_mul _) |>.eventually_lt_const h).exists_gt
  --> r : ℝ;  hr : 1 < r;  hrA : r * ‖A‖ < 1
  have hr₀ := one_pos.trans hr
  --> hr₀ : 0 < r
  have hU := (convex_ball (0 : ℂ) r).isPreconnected
  --> hU : IsPreconnected (Metric.ball 0 r)
  have h₀ := Metric.mem_ball_self (x := (0 : ℂ)) hr₀
  --> h₀ : 0 ∈ Metric.ball 0 r
  have h₁ : (1 : ℂ) ∈ Metric.ball 0 r := by simpa
  let c (k : ℕ) := trace (A ^ (k + 2))
  -- The series converges on a disc of radius above one, and may be differentiated there.
  have hu := (summable_geometric_of_lt_one (by positivity) hrA).mul_left (hsNorm A ^ 2 * r)
  --> hu : Summable fun i => hsNorm A ^ 2 * r * (r * ‖A‖) ^ i
  have hd (k : ℕ) (z : ℂ) (_ : z ∈ Metric.ball 0 r) :
      HasDerivAt (fun z => c k / (k + 2 : ℕ) * z ^ (k + 2)) (c k * z ^ (k + 1)) z :=
    ((hasDerivAt_pow _ z).const_mul _).congr_deriv <| by
      --> k : ℕ;  z : ℂ;  x✝ : z ∈ Metric.ball 0 r
      --> ⊢ c k / ↑(k + 2) * (↑(k + 2) * z ^ (k + 2 - 1)) = c k * z ^ (k + 1)
      rw [← mul_assoc, div_mul_cancel₀ _ (Nat.cast_ne_zero.2 (by omega))]; /-> ⊢ c k * z ^ (k + 2 - 1) = c k * z ^ (k + 1) -/ rfl
  have hb (k : ℕ) (z : ℂ) (hz : z ∈ Metric.ball 0 r) :
      ‖c k * z ^ (k + 1)‖ ≤ hsNorm A ^ 2 * r * (r * ‖A‖) ^ k :=
    (norm_mul_le_of_le (hA.isHS.norm_trace_pow_le k) ((norm_pow z _).trans_le
      (pow_le_pow_left₀ (norm_nonneg z) (mem_ball_zero_iff.1 hz).le _))).trans_eq (by ring)
  have hs := summable_of_summable_hasDerivAt_of_isPreconnected hu Metric.isOpen_ball hU hd hb h₀
    (by simp) h₁
  -- Its exponential times the determinant has the derivative zero, and is one at the centre.
  --> hs : Summable fun n => c n / ↑(n + 2) * 1 ^ (n + 2)
  have hconst (z : ℂ) (hz : z ∈ Metric.ball 0 r) := ((hA.hasDerivAt_fredholmDet_one_sub
    ((mul_le_mul_of_nonneg_right (mem_ball_zero_iff.1 hz).le (norm_nonneg A)).trans_lt hrA)).fun_mul
    ((hasDerivAt_const_mul (trace A)).fun_add
      (hasDerivAt_tsum_of_isPreconnected hu Metric.isOpen_ball hU hd hb h₁ hs hz)).cexp).congr_deriv
    (g' := 0) (by ring)
  --> hconst : ∀ z ∈ Metric.ball 0 r, HasDerivAt (fun i => fredholmDet (1 - i • A) * Complex.exp (trace A * i + ∑' (n : ℕ), c n / ↑(n + 2) * i ^ (n + 2))) 0 z
  have key := Metric.isOpen_ball.is_const_of_deriv_eq_zero hU
    (fun z hz => (hconst z hz).differentiableAt.differentiableWithinAt)
    (fun z hz => (hconst z hz).deriv) h₁ h₀
  --> key : fredholmDet (1 - 1 • A) * Complex.exp (trace A * 1 + ∑' (n : ℕ), c n / ↑(n + 2) * 1 ^ (n + 2)) = fredholmDet (1 - 0 • A) * Complex.exp (trace A * 0 + ∑' (n : ℕ), c n / ↑(n + 2) * 0 ^ (n + 2))
  simp only [one_pow, mul_one, one_smul, zero_smul, sub_zero, fredholmDet_one, mul_zero, tsum_zero,
    zero_pow (Nat.succ_ne_zero _), add_zero, Complex.exp_zero] at hs key
  --> hs : Summable fun n => c n / ↑(n + 2)
  --> key : fredholmDet (1 - A) * Complex.exp (trace A + ∑' (n : ℕ), c n / ↑(n + 2)) = 1
  exact ⟨_, hs.hasSum, (eq_inv_of_mul_eq_one_left key).trans (Complex.exp_neg _).symm⟩

/-- The remainder of Plemelj's series. -/
theorem IsHS.norm_plemelj_tail_le (hA : IsHS A) {θ : ℝ} (h : ‖A‖ ≤ θ) (hθ : θ < 1) {δ : ℂ}
    (hδ : HasSum (fun k : ℕ => trace (A ^ (k + 2)) / (k + 2 : ℕ)) δ) (m : ℕ) :
    ‖δ - ∑ k ∈ .range m, trace (A ^ (k + 2)) / (k + 2 : ℕ)‖ ≤
      hsNorm A ^ 2 * θ ^ m / ((m + 2 : ℕ) * (1 - θ)) := by
  have hθ₀ := (norm_nonneg A).trans h
  --> hθ₀ : 0 ≤ θ
  rw [← div_div, div_eq_mul_inv _ (1 - θ)]
  --> ⊢ ‖δ - ∑ k ∈ Finset.range m, trace (A ^ (k + 2)) / ↑(k + 2)‖ ≤ hsNorm A ^ 2 * θ ^ m / ↑(m + 2) * (1 - θ)⁻¹
  refine ((hasSum_nat_add_iff' m).2 hδ).norm_le_of_bounded
    ((hasSum_geometric_of_lt_one hθ₀ hθ).mul_left _) fun k => ?_
  --> k : ℕ  ⊢ ‖trace (A ^ (k + m + 2)) / ↑(k + m + 2)‖ ≤ hsNorm A ^ 2 * θ ^ m / ↑(m + 2) * θ ^ k
  rw [norm_div, Complex.norm_natCast, div_mul_eq_mul_div, mul_assoc, ← pow_add, add_comm m k]
  --> ⊢ ‖trace (A ^ (k + m + 2))‖ / ↑(k + m + 2) ≤ hsNorm A ^ 2 * θ ^ (k + m) / ↑(m + 2)
  gcongr
  --> ⊢ ‖trace (A ^ (k + m + 2))‖ ≤ hsNorm A ^ 2 * θ ^ (k + m)
  exacts [(hA.norm_trace_pow_le _).trans (by gcongr), m.le_add_left k]

/-- The logarithm of the determinant to first and to second order. -/
theorem IsTraceClass.exists_log_fredholmDet (hA : IsTraceClass A) {θ : ℝ} (h : ‖A‖ ≤ θ)
    (hθ : θ < 1) :
    ∃ δ, fredholmDet (1 + A) = Complex.exp (trace A - δ) ∧ ‖δ‖ ≤ hsNorm A ^ 2 / (2 * (1 - θ)) ∧
      ‖δ - trace (A ^ 2) / 2‖ ≤ hsNorm A ^ 2 * θ / (3 * (1 - θ)) := by
  rw [← norm_neg] at h
  --> h : ‖-A‖ ≤ θ
  obtain ⟨δ, hδ, hdet⟩ := hA.neg.fredholmDet_one_sub (h.trans_lt hθ)
  --> δ : ℂ;  hδ : HasSum (fun k => trace ((-A) ^ (k + 2)) / ↑(k + 2)) δ
  --> hdet : fredholmDet (1 - -A) = Complex.exp (-(trace (-A) + δ))
  have ht := hA.neg.isHS.norm_plemelj_tail_le h hθ hδ
  --> ht : ∀ (m : ℕ), ‖δ - ∑ k ∈ Finset.range m, trace ((-A) ^ (k + 2)) / ↑(k + 2)‖ ≤ hsNorm (-A) ^ 2 * θ ^ m / (↑(m + 2) * (1 - θ))
  rw [sub_neg_eq_add, trace_neg, neg_add', neg_neg] at hdet
  --> hdet : fredholmDet (1 + A) = Complex.exp (trace A - δ)
  exact ⟨δ, hdet, by simpa [hsNorm_neg] using ht 0, by simpa [hsNorm_neg] using ht 1⟩

open ComplexOrder in
/-- For the positive operator `X = B† B`, all terms of `-log det (1 - X)` are positive. So the error
`δ` of the first two has a known sign. -/
theorem IsHS.exists_log_fredholmDet_one_sub (hB : IsHS B) {θ : ℝ} (h : ‖B‖ ^ 2 ≤ θ) (hθ : θ < 1) :
    ∃ δ : ℝ, 0 ≤ δ ∧ δ ≤ hsNorm (star B * B) ^ 2 * θ / (3 * (1 - θ)) ∧
      fredholmDet (1 - star B * B) =
        Real.exp (-(hsNorm B ^ 2 + hsNorm (star B * B) ^ 2 / 2 + δ)) := by
  have hX := hB.star.isTraceClass_mul hB
  --> hX : IsTraceClass (star B * B)
  rw [sq, ← CStarRing.norm_star_mul_self] at h
  --> h : ‖star B * B‖ ≤ θ
  obtain ⟨δ, hδ, hdet⟩ := hX.fredholmDet_one_sub (h.trans_lt hθ)
  --> δ : ℂ;  hδ : HasSum (fun k => trace ((star B * B) ^ (k + 2)) / ↑(k + 2)) δ
  --> hdet : fredholmDet (1 - star B * B) = Complex.exp (-(trace (star B * B) + δ))
  have ht := hX.isHS.norm_plemelj_tail_le h hθ hδ 1
  --> ht : ‖δ - ∑ k ∈ Finset.range 1, trace ((star B * B) ^ (k + 2)) / ↑(k + 2)‖ ≤ hsNorm (star B * B) ^ 2 * θ ^ 1 / (↑(1 + 2) * (1 - θ))
  have hpos (k : ℕ) (A : H →L[ℂ] H) (x : H) : 0 ≤ ⟪x, ((star A * A) ^ k) x⟫ := by
    induction k generalizing A x with
    --> ⊢ 0 ≤ ⟪x, ((star A * A) ^ 0) x⟫
    | zero => simp
    --> ih : ∀ (A : H →L[ℂ] H) (x : H), 0 ≤ ⟪x, ((star A * A) ^ k) x⟫  ⊢ 0 ≤ ⟪x, ((star A * A) ^ (k + 1)) x⟫
    | succ k ih => simpa [pow_succ, ← mul_assoc, mul_pow_mul, inner_star_apply] using ih (star A) _
  have h₀ := ((hasSum_nat_add_iff' 1).2 hδ).nonneg fun k =>
    div_nonneg ((tsum_nonneg fun _ => hpos ..).trans (trace.eq_1 _).ge) (Nat.cast_nonneg _)
  --> h₀ : 0 ≤ δ - ∑ i ∈ Finset.range 1, trace ((star B * B) ^ (i + 2)) / ↑(i + 2)
  have h₂ := hX.isHS.hsInner_self
  --> h₂ : hsInner (star B * B) (star B * B) = ↑(hsNorm (star B * B) ^ 2)
  rw [hsInner, star_mul, star_star, ← sq] at h₂
  --> h₂ : trace ((star B * B) ^ 2) = ↑(hsNorm (star B * B) ^ 2)
  refine ⟨_, norm_nonneg _, ht.trans_eq (by norm_num), ?_⟩
  --> ⊢ fredholmDet (1 - star B * B) = ↑(Real.exp (-(… + ‖δ - ∑ k ∈ Finset.range 1, trace ((star B * B) ^ (k + 2)) / ↑(k + 2)‖)))
  rw [hdet, Complex.ofReal_exp, Complex.ofReal_neg, Complex.ofReal_add, Complex.norm_of_nonneg' h₀,
    Finset.sum_range_one, h₂, ← hsInner, hB.hsInner_self]
  --> ⊢ Complex.exp (-(↑(hsNorm B ^ 2) + δ)) = Complex.exp (-(↑(hsNorm B ^ 2 + hsNorm (star B * B) ^ 2 / 2) + (δ - ↑(hsNorm (star B * B) ^ 2) / ↑(0 + 2))))
  push_cast
  --> ⊢ Complex.exp (-(↑(hsNorm B) ^ 2 + δ)) = Complex.exp (-(↑(hsNorm B) ^ 2 + ↑(hsNorm (star B * B)) ^ 2 / 2 + (δ - ↑(hsNorm (star B * B)) ^ 2 / 2)))
  exact congrArg _ (by ring)

theorem IsHS.norm_fredholmDet_le {A : H →L[ℂ] H} (hA : IsHS A) :
    ‖fredholmDet (1 + A)‖ ≤ Real.exp (hsNorm A ^ 2 / 2 + (trace A).re) := by
  grw [fredholmDet_one_add, norm_mul, hA.norm_carlemanDet_le, Complex.norm_exp, Real.exp_add]

end Jellium.Math

end Jellium.Math.Operator.Fredholm

section Jellium.Math.Operator.Slater

/-!
# Slater determinants and their transition density matrices

Andréief's identity says that the overlap of two Slater determinants is the determinant of the
matrix `S` of overlaps of their orbitals. If `k` particles are held fixed instead of being
integrated over, `S` is bordered by the values of the orbitals at those particles (Löwdin's rule).
The orbitals need not be orthonormal, and `S` need not be invertible.

The proof is by induction on `k`: both sides have the same Laplace expansion. For the bordered
determinant this is because each border is a finite difference in a direction of rank one.

## Main statements

* `andreief`: the overlap is `N! det S`.
* `andreief_vecAppend`: Löwdin's rule, with `andreief_two` for the two-body density matrix.
-/

open MeasureTheory Matrix Finset
open scoped Shortcuts ComplexConjugate

namespace Jellium

section Algebra

variable {R X ι κ : Type*} [CommRing R] [Fintype ι] [DecidableEq ι] [Fintype κ] [DecidableEq κ]

/-- The determinant is affine in directions of rank one. -/
theorem det_add_vecMulVec_eq_sum (S : Matrix ι ι R) (u v : ι → R) :
    (S + vecMulVec u v).det = S.det + ∑ a, u a * (S.updateRow a v).det := by
  let T (s : Finset ι) := S + vecMulVec (fun a => if a ∈ s then u a else 0) v
  suffices ∀ s, (T s).det = S.det + ∑ a ∈ s, u a * (S.updateRow a v).det by
    --> this : ∀ (s : Finset ι), (T s).det = S.det + ∑ a ∈ s, u a * (S.updateRow a v).det
    simpa [T] using this univ
  intro s
  --> s : Finset ι
  induction s using Finset.induction with
  --> ⊢ (T ∅).det = S.det + ∑ a ∈ ∅, u a * (S.updateRow a v).det
  | empty => simp [T, ← Pi.zero_def]
  | insert a s ha ih =>
    --> a : ι;  ha : a ∉ s;  ih : (T s).det = S.det + ∑ a ∈ s, u a * (S.updateRow a v).det
    --> ⊢ (T (insert a s)).det = S.det + ∑ a ∈ insert a s, u a * (S.updateRow a v).det
    have h₁ : T (insert a s) = (T s).updateRow a (T s a + u a • v) := by
      ext i j
      --> i j : ι  ⊢ T (insert a s) i j = (T s).updateRow a (T s a + u a • v) i j
      by_cases h : i = a <;> simp [T, vecMulVec_apply, h, ha]
    have h₂ : ((T s).updateRow a v).det = (S.updateRow a v).det :=
      det_eq_of_forall_row_eq_smul_add_const (fun a => if a ∈ s then u a else 0) a (ite_eq_right ha)
        fun i j => by by_cases h : i = a <;> simp [T, vecMulVec_apply, h, ha]
    rw [h₁, det_updateRow_add, det_updateRow_smul, updateRow_eq_self, h₂, ih, sum_insert ha]
    --> ⊢ S.det + ∑ a ∈ s, u a * (S.updateRow a v).det + u a * (S.updateRow a v).det = S.det + (u a * (S.updateRow a v).det + ∑ x ∈ s, u x * (S.updateRow x v).det)
    ring

/-- The determinant of `S` bordered by the columns `u j` and the rows `-v j`. -/
def borderedDet (S : Matrix ι ι R) (u v : κ → ι → R) : R :=
  (fromBlocks S (of u)ᵀ (-of v) 0).det

/-- By Schur's complement, a bordered determinant is `det S` times the determinant of the entries
`v i S⁻¹ u j`. -/
theorem borderedDet_of_isUnit {S : Matrix ι ι R} (hS : IsUnit S) (u v : κ → ι → R) :
    borderedDet S u v = S.det * (of v * S⁻¹ * (of u)ᵀ).det := by
  have := hS.invertible
  --> this : Invertible S
  rw [borderedDet, det_fromBlocks₁₁, Matrix.neg_mul, Matrix.neg_mul, zero_sub, neg_neg,
    invOf_eq_nonsing_inv]

theorem borderedDet_one (u v : κ → ι → R) :
    borderedDet 1 u v = (of fun i j => v i ⬝ᵥ u j).det := by
  rw [borderedDet_of_isUnit isUnit_one, det_one, one_mul, inv_one, Matrix.mul_one]
  --> ⊢ (of v * (of u)ᵀ).det = (of fun i j => v i ⬝ᵥ u j).det
  rfl

/-- An empty border leaves the determinant. -/
@[simp]
theorem borderedDet_of_isEmpty [IsEmpty κ] (S : Matrix ι ι R) (u v : κ → ι → R) :
    borderedDet S u v = S.det := by
  rw [borderedDet, Subsingleton.elim (-of v) 0, det_fromBlocks_zero₂₁, det_isEmpty (n := κ),
    mul_one]

/-- A single border gives the change of the determinant under a perturbation of rank one. -/
theorem borderedDet_unit (S : Matrix ι ι R) (u v : ι → R) :
    borderedDet S (fun _ : Unit => u) (fun _ => v) = (S + vecMulVec u v).det - S.det := by
  let A (C : Matrix Unit ι R) (D : Matrix Unit Unit R) := fromBlocks S (of fun _ => u)ᵀ C D
  have h : (A (-of fun _ => v) 1).det = (A (-of fun _ => v) 0).det + (A 0 1).det := by
    convert det_updateRow_add (A 0 0) (.inr ()) (Sum.elim (-v) 0) (Sum.elim 0 1) <;>
      ext (i | i) (j | j) <;> simp [A]
  --> h : (A (-of fun x => v) 1).det = (A (-of fun x => v) 0).det + (A 0 1).det
  rw [det_fromBlocks_zero₂₁, det_one, mul_one, det_fromBlocks_one₂₂] at h
  --> h : (S - (of fun x => u)ᵀ * -of fun x => v).det = (A (-of fun x => v) 0).det + S.det
  refine eq_sub_of_add_eq (h.symm.trans (congrArg det ?_))
  --> ⊢ (S - (of fun x => u)ᵀ * -of fun x => v) = S + vecMulVec u v
  ext
  --> i✝ j✝ : ι  ⊢ (S - (of fun x => u)ᵀ * -of fun x => v) i✝ j✝ = (S + vecMulVec u v) i✝ j✝
  simp [mul_apply, vecMulVec_apply]

/-- Each border is a finite difference in a direction of rank one. -/
theorem borderedDet_succ {k : ℕ} (S : Matrix ι ι R) (u v : Fin (k + 1) → ι → R) :
    borderedDet S u v = borderedDet (S + vecMulVec (u 0) (v 0)) (vecTail u) (vecTail v) -
      borderedDet S (vecTail u) (vecTail v) := by
  let f : (ι ⊕ Fin k) ⊕ Unit ≃ ι ⊕ Fin (k + 1) := (Equiv.sumAssoc ..).trans
    (.sumCongr (.refl _) ((finSuccEquiv k).trans (.optionEquivSumPUnit _)).symm)
  have h := borderedDet_unit (fromBlocks S (of (vecTail u))ᵀ (-of (vecTail v)) 0)
    (Sum.elim (u 0) 0) (Sum.elim (v 0) 0)
  --> h : (borderedDet (fromBlocks S (of (vecTail u))ᵀ (-of (vecTail v)) 0) (fun x => u 0 ⊕ᵥ 0) fun x => v 0 ⊕ᵥ 0) = (fromBlocks S (of (vecTail u))ᵀ (-of (vecTail v)) 0 + vecMulVec (u 0 ⊕ᵥ 0) (v 0 ⊕ᵥ 0)).det - (fromBlocks S (of (vecTail u))ᵀ (-of (vecTail v)) 0).det
  unfold borderedDet at h ⊢
  --> h : (fromBlocks … (of fun x => u 0 ⊕ᵥ 0)ᵀ (-of fun x => v 0 ⊕ᵥ 0) 0).det = …
  --> ⊢ (fromBlocks S (of u)ᵀ (-of v) 0).det = (fromBlocks (S + vecMulVec (u 0) (v 0)) (of (vecTail u))ᵀ (-of (vecTail v)) 0).det - (fromBlocks S (of (vecTail u))ᵀ (-of (vecTail v)) 0).det
  rw [← det_submatrix_equiv_self f]
  --> ⊢ ((fromBlocks S (of u)ᵀ (-of v) 0).submatrix ⇑f ⇑f).det = …
  convert h
  --> ⊢ … ⇑f ⇑f = fromBlocks … (of fun x => u 0 ⊕ᵥ 0)ᵀ (-of fun x => v 0 ⊕ᵥ 0) 0
  · ext ((i | i) | i) ((j | j) | j) <;> simp [f, vecTail]
  --> ⊢ fromBlocks (S + vecMulVec (u 0) (v 0)) (of (vecTail u))ᵀ (-of (vecTail v)) 0 = fromBlocks S (of (vecTail u))ᵀ (-of (vecTail v)) 0 + vecMulVec (u 0 ⊕ᵥ 0) (v 0 ⊕ᵥ 0)
  · ext (i | i) (j | j) <;> simp [vecMulVec_apply]

/-- The Laplace expansion of a further border `p`, `q`. -/
theorem borderedDet_add_vecMulVec {N k : ℕ} (S : Matrix (Fin (N + 1)) (Fin (N + 1)) R)
    (p q : Fin (N + 1) → R) (u v : Fin k → Fin (N + 1) → R) :
    borderedDet (S + vecMulVec p q) u v = borderedDet S u v +
      ∑ a, ∑ b, (-1) ^ a.val * p a * ((-1) ^ b.val * q b) *
        borderedDet (S.submatrix a.succAbove b.succAbove) (fun j => u j ∘ a.succAbove)
          (fun j => v j ∘ b.succAbove) := by
  induction k generalizing S with
  | zero =>
    --> u v : Fin 0 → Fin (N + 1) → R
    simp only [borderedDet_of_isEmpty, det_add_vecMulVec_eq_sum, add_right_inj]
    --> ⊢ ∑ a, p a * (S.updateRow a q).det = ∑ x, ∑ x_1, (-1) ^ ↑x * p x * ((-1) ^ ↑x_1 * q x_1) * (S.submatrix x.succAbove x_1.succAbove).det
    refine sum_congr rfl fun a _ => ?_
    --> a : Fin (N + 1);  x✝ : a ∈ univ
    --> ⊢ p a * (S.updateRow a q).det = ∑ x, (-1) ^ ↑a * p a * ((-1) ^ ↑x * q x) * (S.submatrix a.succAbove x.succAbove).det
    simp only [det_succ_row _ a, mul_sum, updateRow_self, submatrix_updateRow_succAbove]
    --> ⊢ ∑ i, p a * ((-1) ^ (↑a + ↑i) * q i * (S.submatrix a.succAbove i.succAbove).det) = …
    exact sum_congr rfl fun b _ => by ring
  | succ k ih =>
    --> ih : ∀ (S : Matrix (Fin (N + 1)) (Fin (N + 1)) R) (u v : Fin k → Fin (N + 1) → R), borderedDet (S + vecMulVec p q) u v = borderedDet S u v + ∑ a, ∑ b, (-1) ^ ↑a * p a * ((-1) ^ ↑b * q b) * borderedDet (S.submatrix a.succAbove b.succAbove) (fun j => u j ∘ a.succAbove) fun j => v j ∘ b.succAbove
    --> u v : Fin (k + 1) → Fin (N + 1) → R
    simp only [borderedDet_succ, mul_sub, sum_sub_distrib]
    rw [add_right_comm S, ih, ih S, add_sub_add_comm]
    rfl

/-! ### Slater determinants -/

/-- The Slater determinant of the orbitals `φ`, without the factor that normalises it. -/
def slater (φ : ι → X → R) (x : ι → X) : R := (of fun i a => φ a (x i)).det

theorem slater_eq_sum (φ : ι → X → R) (x : ι → X) :
    slater φ x = ∑ σ : Equiv.Perm ι, (σ.sign : R) * ∏ i, φ (σ i) (x i) := by
  rw [slater, ← det_transpose, det_apply']
  --> ⊢ ∑ σ, ↑↑(Equiv.Perm.sign σ) * ∏ i, (of fun i a => φ a (x i))ᵀ (σ i) i = …
  rfl

theorem slater_comp_perm (φ : ι → X → R) (x : ι → X) (σ : Equiv.Perm ι) :
    slater φ (x ∘ σ) = σ.sign * slater φ x :=
  det_permute σ (of fun i a => φ a (x i))

/-- Multiplying every orbital by `f` multiplies the determinant by `f` at every particle. -/
theorem slater_mul (f : X → R) (φ : ι → X → R) (x : ι → X) :
    slater (fun a y => f y * φ a y) x = (∏ i, f (x i)) * slater φ x :=
  det_mul_column (fun i => f (x i)) (of fun i a => φ a (x i))

theorem slater_vecCons {N : ℕ} (φ : Fin (N + 1) → X → R) (x : X) (z : Fin N → X) :
    slater φ (vecCons x z) = ∑ a, (-1) ^ a.val * φ a x * slater (φ ∘ a.succAbove) z :=
  det_succ_row_zero _

theorem conj_slater [StarRing R] (φ : ι → X → R) (x : ι → X) :
    conj (slater φ x) = slater (fun a y => conj (φ a y)) x :=
  RingHom.map_det _ _

@[fun_prop]
theorem continuous_slater [TopologicalSpace X] [TopologicalSpace R] [IsTopologicalRing R]
    {φ : ι → X → R} (h : ∀ a, Continuous (φ a)) : Continuous (slater φ) :=
  .matrix_det (continuous_matrix fun i a => (h a).comp (continuous_apply i))

end Algebra

variable {X ι : Type*} [MeasurableSpace X] {μ : Measure X} [SigmaFinite μ]

/-! ### Their overlaps -/

/-- The matrix of overlaps of two families of orbitals. -/
noncomputable def overlapMatrix (μ : Measure X) (φ χ : ι → X → ℂ) : Matrix ι ι ℂ :=
  of fun a b => ∫ x, conj (φ a x) * χ b x ∂μ

omit [SigmaFinite μ] in
private theorem integrable_and_integral_sum_sum [Fintype ι] {f : ι → ι → X → ℂ} {I : ι → ι → ℂ}
    (c d : ι → ℂ) (h : ∀ a b, Integrable (f a b) μ ∧ ∫ x, f a b x ∂μ = I a b) :
    Integrable (fun x => ∑ a, ∑ b, c a * d b * f a b x) μ ∧
    ∫ x, ∑ a, ∑ b, c a * d b * f a b x ∂μ = ∑ a, ∑ b, c a * d b * I a b := by
  have hi (p : ι × ι) (_ : p ∈ univ) := (h p.1 p.2).1.const_mul (c p.1 * d p.2)
  --> hi : ∀ p ∈ univ, Integrable (fun x => c p.1 * d p.2 * f p.1 p.2 x) μ
  simp only [← Fintype.sum_prod_type']
  --> ⊢ Integrable (fun x => ∑ x_1, c x_1.1 * d x_1.2 * f x_1.1 x_1.2 x) μ ∧ ∫ (x : X), ∑ x_1, c x_1.1 * d x_1.2 * f x_1.1 x_1.2 x ∂μ = ∑ x, c x.1 * d x.2 * I x.1 x.2
  exact ⟨integrable_finsetSum _ hi, by simp only [integral_finsetSum _ hi, integral_const_mul, h]⟩

/-- **Andréief's identity**: the overlap of two Slater determinants. -/
theorem andreief [Fintype ι] [DecidableEq ι] {φ χ : ι → X → ℂ}
    (h : ∀ a b, Integrable (fun x => conj (φ a x) * χ b x) μ) :
    Integrable (fun z => conj (slater φ z) * slater χ z) (.pi fun _ => μ) ∧
    ∫ z, conj (slater φ z) * slater χ z ∂.pi (fun _ => μ) =
      (Fintype.card ι).factorial * (overlapMatrix μ φ χ).det := by
  -- Expand both determinants. Each pair of permutations gives a product of overlaps of orbitals.
  have key := integrable_and_integral_sum_sum (ι := Equiv.Perm ι) (·.sign) (·.sign) fun σ τ =>
    ⟨.fintype_prod fun i => h (σ i) (τ i),
      integral_fintype_prod_eq_prod fun i x => conj (φ (σ i) x) * χ (τ i) x⟩
  simp only [conj_slater]
  --> ⊢ Integrable (fun z => slater (fun a y => (starRingEnd ℂ) (φ a y)) z * slater χ z) (Measure.pi fun x => μ) ∧ (∫ (z : ι → X), slater (fun a y => (starRingEnd ℂ) (φ a y)) z * slater χ z ∂Measure.pi fun x => μ) = …
  simp only [slater_eq_sum, sum_mul_sum, mul_mul_mul_comm _ (∏ _, _), ← prod_mul_distrib]
  --> ⊢ Integrable (fun z => ∑ x, ∑ x_1, ↑↑(Equiv.Perm.sign x) * ↑↑(Equiv.Perm.sign x_1) * ∏ x_2, (starRingEnd ℂ) (φ (x x_2) (z x_2)) * χ (x_1 x_2) (z x_2)) (Measure.pi fun x => μ) ∧ (∫ (z : ι → X), ∑ x, ∑ x_1, ↑↑(Equiv.Perm.sign x) * ↑↑(Equiv.Perm.sign x_1) * ∏ x_2, (starRingEnd ℂ) (φ (x x_2) (z x_2)) * χ (x_1 x_2) (z x_2) ∂Measure.pi fun x => μ) = …
  refine ⟨key.1, key.2.trans ?_⟩
  --> ⊢ ∑ a, ∑ b, ↑↑(Equiv.Perm.sign a) * ↑↑(Equiv.Perm.sign b) * ∏ i, ∫ (x : X), (starRingEnd ℂ) (φ (a i) x) * χ (b i) x ∂μ = …
  rw [← Fintype.card_perm, ← nsmul_eq_mul, ← card_univ]
  -- For each of the first permutations, the sum over the second is `det S`.
  --> ⊢ … = #univ • (overlapMatrix μ φ χ).det
  refine sum_eq_card_nsmul fun σ _ => ?_
  --> σ : Equiv.Perm ι;  x✝ : σ ∈ univ
  --> ⊢ ∑ b, ↑↑(Equiv.Perm.sign σ) * ↑↑(Equiv.Perm.sign b) * ∏ i, ∫ (x : X), (starRingEnd ℂ) (φ (σ i) x) * χ (b i) x ∂μ = (overlapMatrix μ φ χ).det
  have hσ := (slater_eq_sum (fun b a => overlapMatrix μ φ χ a b) σ).symm.trans
    (det_permute σ (overlapMatrix μ φ χ))
  --> hσ : ∑ σ_1, ↑↑(Equiv.Perm.sign σ_1) * ∏ i, overlapMatrix μ φ χ (σ i) (σ_1 i) = ↑↑(Equiv.Perm.sign σ) * (overlapMatrix μ φ χ).det
  simp only [mul_assoc, ← mul_sum]
  --> ⊢ ↑↑(Equiv.Perm.sign σ) * ∑ i, ↑↑(Equiv.Perm.sign i) * ∏ i_1, ∫ (x : X), (starRingEnd ℂ) (φ (σ i_1) x) * χ (i i_1) x ∂μ = (overlapMatrix μ φ χ).det
  refine (congrArg _ hσ).trans ?_
  --> ⊢ ↑↑(Equiv.Perm.sign σ) * (↑↑(Equiv.Perm.sign σ) * (overlapMatrix μ φ χ).det) = (overlapMatrix μ φ χ).det
  rcases Int.units_eq_one_or σ.sign with h | h <;> simp [h]

/-- **Löwdin's rule**: the overlap of two Slater determinants when `k` particles are held at `x` in
one and at `y` in the other. -/
theorem andreief_vecAppend {N k M : ℕ} (hN : N = k + M) {φ χ : Fin N → X → ℂ}
    (h : ∀ a b, Integrable (fun x => conj (φ a x) * χ b x) μ) (x y : Fin k → X) :
    Integrable (fun z => conj (slater φ (vecAppend hN x z)) * slater χ (vecAppend hN y z))
      (.pi fun _ => μ) ∧
    ∫ z, conj (slater φ (vecAppend hN x z)) * slater χ (vecAppend hN y z) ∂.pi (fun _ => μ) =
      M.factorial * borderedDet (overlapMatrix μ φ χ) (fun j a => conj (φ a (x j)))
        (fun j b => χ b (y j)) := by
  induction k generalizing N with
  | zero =>
    --> hN : N = 0 + M;  x y : Fin 0 → X
    obtain rfl : N = M := by omega
    --> ⊢ … ∧ (∫ (z : Fin N → X), … ∂Measure.pi fun x => μ) = ↑N.factorial * …
    simpa [empty_eq x, empty_eq y] using andreief h
  | succ k ih =>
    --> hN : N = k + 1 + M;  x y : Fin (k + 1) → X
    obtain rfl : N = k + M + 1 := by omega
    -- Expand both determinants along the first fixed particle, and use the rule for their
    -- cofactors.
    have key := integrable_and_integral_sum_sum (fun a => (-1) ^ a.val * conj (φ a (x 0)))
      (fun b => (-1) ^ b.val * χ b (y 0)) fun a b =>
        ih rfl (φ := φ ∘ a.succAbove) (χ := χ ∘ b.succAbove) (fun _ _ => h _ _)
          (vecTail x) (vecTail y)
    have hcons (x : Fin (k + 1) → X) (z) :
        vecAppend hN x z = vecCons (x 0) (vecAppend rfl (vecTail x) z) := by
      rw [← cons_vecAppend hN, show vecCons (x 0) _ = x from cons_head_tail x]
    simp only [hcons, slater_vecCons, map_sum, map_mul, map_pow, map_neg, map_one, sum_mul_sum,
      mul_mul_mul_comm _ (conj (slater _ _))]
    refine ⟨key.1, key.2.trans ?_⟩
    --> ⊢ ∑ a, ∑ b, (-1) ^ ↑a * (starRingEnd ℂ) (φ a (x 0)) * ((-1) ^ ↑b * χ b (y 0)) * (↑M.factorial * borderedDet (overlapMatrix μ (φ ∘ a.succAbove) (χ ∘ b.succAbove)) (fun j a_1 => (starRingEnd ℂ) ((φ ∘ a.succAbove) a_1 (vecTail x j))) fun j b_1 => (χ ∘ b.succAbove) b_1 (vecTail y j)) = …
    rw [borderedDet_succ, borderedDet_add_vecMulVec, add_sub_cancel_left]
    --> ⊢ … = ↑M.factorial * ∑ a, ∑ b, (-1) ^ ↑a * (starRingEnd ℂ) (φ a (x 0)) * ((-1) ^ ↑b * χ b (y 0)) * borderedDet ((overlapMatrix μ φ χ).submatrix a.succAbove b.succAbove) (fun j => vecTail … j ∘ a.succAbove) fun j => vecTail (fun j b => χ b (y j)) j ∘ b.succAbove
    simp only [mul_sum]
    --> ⊢ … = ∑ x_1, ∑ i, ↑M.factorial * ((-1) ^ ↑x_1 * (starRingEnd ℂ) (φ x_1 (x 0)) * ((-1) ^ ↑i * χ i (y 0)) * borderedDet ((overlapMatrix μ φ χ).submatrix x_1.succAbove i.succAbove) (fun j => … ∘ x_1.succAbove) fun j => vecTail (fun j b => χ b (y j)) j ∘ i.succAbove)
    exact sum_congr rfl fun a _ => sum_congr rfl fun b _ => mul_left_comm ..

/-- The two-particle transition density matrix of two Slater determinants. -/
theorem andreief_two {M : ℕ} {φ χ : Fin (M + 2) → X → ℂ}
    (h : ∀ a b, Integrable (fun x => conj (φ a x) * χ b x) μ) (x x' y y' : X) :
    ∫ z, conj (slater φ (vecCons x (vecCons x' z))) *
        slater χ (vecCons y (vecCons y' z)) ∂.pi (fun _ => μ) =
      M.factorial * borderedDet (overlapMatrix μ φ χ) (fun j a => conj (φ a (![x, x'] j)))
        (fun j b => χ b (![y, y'] j)) := by
  simpa only [cons_vecAppend, empty_vecAppend] using
    (andreief_vecAppend (add_comm M 2) h ![x, x'] ![y, y']).2

/-- The overlap of two Slater determinants whose first rows are replaced by `u` and `v`, for
instance by derivatives of the orbitals. -/
theorem andreief_cofactor {M : ℕ} {φ χ : Fin (M + 1) → X → ℂ}
    (h : ∀ a b, Integrable (fun x => conj (φ a x) * χ b x) μ) (u v : Fin (M + 1) → ℂ) :
    ∫ z, conj (∑ a, (-1) ^ a.val * u a * slater (φ ∘ a.succAbove) z) *
        ∑ b, (-1) ^ b.val * v b * slater (χ ∘ b.succAbove) z ∂.pi (fun _ => μ) =
      M.factorial * borderedDet (overlapMatrix μ φ χ) ![fun a => conj (u a)] ![v] := by
  simp only [map_sum, map_mul, map_pow, map_neg, map_one, sum_mul_sum,
    mul_mul_mul_comm _ (conj (slater _ _))]
  --> ⊢ (∫ (z : Fin M → X), ∑ x, ∑ x_1, (-1) ^ ↑x * (starRingEnd ℂ) (u x) * ((-1) ^ ↑x_1 * v x_1) * ((starRingEnd ℂ) (slater (φ ∘ x.succAbove) z) * slater (χ ∘ x_1.succAbove) z) ∂Measure.pi fun x => μ) = …
  rw [(integrable_and_integral_sum_sum _ _ fun a b : Fin (M + 1) =>
      andreief (φ := φ ∘ a.succAbove) (χ := χ ∘ b.succAbove) fun _ _ => h _ _).2,
    borderedDet_succ, borderedDet_add_vecMulVec, add_sub_cancel_left]
  simp only [mul_sum, borderedDet_of_isEmpty, Fintype.card_fin]
  --> ⊢ ∑ x, ∑ x_1, … * (↑M.factorial * (overlapMatrix μ (φ ∘ x.succAbove) (χ ∘ x_1.succAbove)).det) = ∑ x, ∑ i, ↑M.factorial * ((-1) ^ ↑x * ![fun a => (starRingEnd ℂ) (u a)] 0 x * ((-1) ^ ↑i * ![v] 0 i) * ((overlapMatrix μ φ χ).submatrix x.succAbove i.succAbove).det)
  exact sum_congr rfl fun a _ => sum_congr rfl fun b _ => mul_left_comm ..

end Jellium

end Jellium.Math.Operator.Slater

section Jellium.Math.Operator.Minor

/-!
# Fredholm minors

`minorDet T a b` is `det T · det ⟨aᵢ, T⁻¹ bⱼ⟩`. We define it by finite differences of `det T` in the
directions `|bⱼ⟩⟨aⱼ|`, so that it makes sense when `T` has no inverse. It is the limit of the
bordered determinants of the finite sections.

By Löwdin's rule, the `k`-body density matrices of a kicked Fermi sea are such minors.

## Main statements

* `HasDet.minorDet_apply`: Cramer's rule.
* `HasDet.norm_minorDet_le`: for a contraction `T`, a minor is at most `∏ ‖aⱼ‖ ‖bⱼ‖`, even if `T` is
  singular.
-/

open Filter Topology
open Matrix (vecTail vecCons vecMulVec)
open scoped Shortcuts ComplexConjugate ComplexInnerProductSpace Matrix

namespace Jellium.Math

variable {H : Type*} [NormedAddCommGroup H] [InnerProductSpace ℂ H] [CompleteSpace H]
  {S T : H →L[ℂ] H} {k : ℕ}

/-- The determinant of `T` bordered by the rows `⟨a j|` and the columns `|b j⟩`. -/
noncomputable def minorDet : ∀ {k}, (H →L[ℂ] H) → (Fin k → H) → (Fin k → H) → ℂ
  | 0, T, _, _ => fredholmDet T
  | _ + 1, T, a, b => minorDet (T + ketBra (b 0) (a 0)) (fun j => a j.succ) (fun j => b j.succ) -
    minorDet T (fun j => a j.succ) (fun j => b j.succ)

theorem finiteSection_add_ketBra (s : Finset (BasisIndex H)) (u v : H) :
    finiteSection s (T + ketBra u v) = finiteSection s T +
      vecMulVec (fun i : s => ⟪fixedBasis i.1, u⟫) fun i : s => ⟪v, fixedBasis i.1⟫ :=
  (finiteSection_add s).trans <| congrArg _ <|
    Matrix.ext fun _ _ => (inner_smul_right ..).trans (mul_comm ..)

namespace HasDet

variable (hT : HasDet T) (a b : Fin k → H)
include hT

theorem add_ketBra (u v : H) : HasDet (T + ketBra u v) := hT.add (isTraceClass_ketBra u v)

/-- A Fredholm minor is the limit of bordered finite sections. -/
theorem tendsto_borderedDet :
    Tendsto (fun s => borderedDet (finiteSection s T)
        (fun j i => ⟪fixedBasis i.1, b j⟫) fun j i => ⟪a j, fixedBasis i.1⟫)
      atTop (𝓝 (minorDet T a b)) := by
  induction k generalizing T with
  --> a b : Fin 0 → H
  | zero => simpa only [borderedDet_of_isEmpty, minorDet] using hT.tendsto_det
  | succ k ih =>
    --> ih : ∀ {T : H →L[ℂ] H}, HasDet T → ∀ (a b : Fin k → H), Tendsto (fun s => borderedDet (finiteSection s T) (fun j i => ⟪fixedBasis ↑i, b j⟫) fun j i => ⟪a j, fixedBasis ↑i⟫) atTop (𝓝 (minorDet T a b))
    --> a b : Fin (k + 1) → H
    simp only [borderedDet_succ, minorDet, ← finiteSection_add_ketBra]
    --> ⊢ Tendsto (fun s => borderedDet (finiteSection s (T + ketBra (b 0) (a 0))) (vecTail fun j i => ⟪fixedBasis ↑i, b j⟫) (vecTail fun j i => ⟪a j, fixedBasis ↑i⟫) - borderedDet (finiteSection s T) (vecTail fun j i => ⟪fixedBasis ↑i, b j⟫) (vecTail fun j i => ⟪a j, fixedBasis ↑i⟫)) atTop (𝓝 ((minorDet (T + ketBra (b 0) (a 0)) (fun j => a j.succ) fun j => b j.succ) - minorDet T (fun j => a j.succ) fun j => b j.succ))
    exact (ih (hT.add_ketBra _ _) _ _).sub (ih hT _ _)

theorem minorDet_mul (hS : HasDet S) :
    minorDet (S * T) a (fun j => S (b j)) = fredholmDet S * minorDet T a b := by
  induction k generalizing T with
  --> a b : Fin 0 → H
  | zero => exact hS.fredholmDet_mul hT
  | succ k ih =>
    --> ih : ∀ {T : H →L[ℂ] H}, HasDet T → ∀ (a b : Fin k → H), (minorDet (S * T) a fun j => S (b j)) = fredholmDet S * minorDet T a b
    --> a b : Fin (k + 1) → H
    simp only [minorDet, ← mul_ketBra, ← mul_add, ih hT, ih (hT.add_ketBra _ _), mul_sub]

/-- **Cramer's rule** for the minors. -/
theorem minorDet_apply :
    minorDet T a (fun j => T (b j)) = fredholmDet T * (Matrix.of fun i j => ⟪a i, b j⟫).det := by
  refine .trans (by rw [mul_one]) ((one.minorDet_mul a b hT).trans (congrArg _ ?_))
  --> ⊢ minorDet 1 a b = (Matrix.of fun i j => ⟪a i, b j⟫).det
  refine tendsto_nhds_unique (one.tendsto_borderedDet a b) ?_
  --> ⊢ Tendsto (fun s => borderedDet (finiteSection s 1) (fun j i => ⟪fixedBasis ↑i, b j⟫) fun j i => ⟪a j, fixedBasis ↑i⟫) atTop (𝓝 …)
  simp only [finiteSection_one, borderedDet_one]
  --> ⊢ Tendsto (fun s => (Matrix.of fun i j => (fun i_1 => ⟪a i, fixedBasis ↑i_1⟫) ⬝ᵥ fun i => ⟪fixedBasis ↑i, b j⟫).det) atTop …
  exact (continuous_id.matrix_det.tendsto _).comp (tendsto_gram b a)

theorem minorDet_star : minorDet (star T) b a = conj (minorDet T a b) := by
  induction k generalizing T with
  --> a b : Fin 0 → H
  | zero => exact hT.fredholmDet_star
  | succ k ih =>
    --> ih : ∀ {T : H →L[ℂ] H}, HasDet T → ∀ (a b : Fin k → H), minorDet (star T) b a = (starRingEnd ℂ) (minorDet T a b)
    --> a b : Fin (k + 1) → H
    simp only [minorDet, map_sub, ← ih hT, ← ih (hT.add_ketBra _ _), star_add, star_ketBra]

/-- Minors are affine in directions of rank one. -/
theorem minorDet_add_smul_ketBra (c : ℂ) (u v : H) :
    minorDet (T + c • ketBra u v) a b =
      minorDet T a b + c * (minorDet (T + ketBra u v) a b - minorDet T a b) := by
  rw [smul_ketBra]
  --> ⊢ minorDet (T + ketBra (c • u) v) a b = minorDet T a b + c * (minorDet (T + ketBra u v) a b - minorDet T a b)
  induction k generalizing T with
  | zero =>
    --> a b : Fin 0 → H
    simp only [minorDet]
    --> ⊢ fredholmDet (T + ketBra (c • u) v) = fredholmDet T + c * (fredholmDet (T + ketBra u v) - fredholmDet T)
    refine tendsto_nhds_unique (hT.add_ketBra _ _).tendsto_det
      ((hT.tendsto_det.add (((hT.add_ketBra u v).tendsto_det.sub hT.tendsto_det).const_mul c)).congr
        fun s => ?_)
    --> s : Finset (BasisIndex H)
    --> ⊢ (finiteSection s T).det + c * ((finiteSection s (T + ketBra u v)).det - (finiteSection s T).det) = (finiteSection s (T + ketBra (c • u) v)).det
    simp only [finiteSection_add_ketBra, det_add_vecMulVec_eq_sum, add_sub_cancel_left,
      Finset.mul_sum, inner_smul_right, mul_assoc]
  | succ k ih =>
    --> ih : ∀ {T : H →L[ℂ] H}, HasDet T → ∀ (a b : Fin k → H), minorDet (T + ketBra (c • u) v) a b = minorDet T a b + c * (minorDet (T + ketBra u v) a b - minorDet T a b)
    --> a b : Fin (k + 1) → H
    simp only [minorDet, add_right_comm T _ (ketBra (b 0) (a 0)), ih hT, ih (hT.add_ketBra _ _)]
    ring

/-- A row of the border may be added to the other rows. -/
theorem minorDet_add_row (u : H) (j : Fin k) :
    minorDet (T + ketBra u (a j)) a b = minorDet T a b := by
  refine tendsto_nhds_unique (((hT.add_ketBra _ _).tendsto_borderedDet a b).congr fun s => ?_)
    (hT.tendsto_borderedDet a b)
  --> s : Finset (BasisIndex H)
  --> ⊢ (borderedDet (finiteSection s (T + ketBra u (a j))) (fun j i => ⟪fixedBasis ↑i, b j⟫) fun j i => ⟪a j, fixedBasis ↑i⟫) = borderedDet (finiteSection s T) (fun j i => ⟪fixedBasis ↑i, b j⟫) fun j i => ⟪a j, fixedBasis ↑i⟫
  rw [finiteSection_add_ketBra]
  --> ⊢ (borderedDet (finiteSection s T + vecMulVec (fun i => ⟪fixedBasis ↑i, u⟫) fun i => ⟪a j, fixedBasis ↑i⟫) (fun j i => ⟪fixedBasis ↑i, b j⟫) fun j i => ⟪a j, fixedBasis ↑i⟫) = …
  refine Matrix.det_eq_of_forall_row_eq_smul_add_const
    (Sum.elim (fun i => -⟪fixedBasis i.1, u⟫) 0) (.inr j) rfl ?_
  rintro (i | i) (l | l) <;> simp [Matrix.vecMulVec_apply]

/-- Adding multiples of a border column does not change a minor. -/
theorem minorDet_add_col (v : H) (j : Fin k) :
    minorDet (T + ketBra (b j) v) a b = minorDet T a b := by
  apply (starRingEnd ℂ).injective
  --> ⊢ (starRingEnd ℂ) (minorDet (T + ketBra (b j) v) a b) = (starRingEnd ℂ) (minorDet T a b)
  rw [← (hT.add_ketBra _ _).minorDet_star, star_add, star_ketBra, hT.star.minorDet_add_row,
    hT.minorDet_star]

/-! ### Contractions -/

/-- The determinant of a contraction lies in the unit disc. -/
theorem norm_fredholmDet_le_one (h : ∀ v, ‖T v‖ ≤ ‖v‖) : ‖fredholmDet T‖ ≤ 1 := by
  refine le_of_tendsto' hT.tendsto_det.norm fun s => (sq_le_one_iff₀ (norm_nonneg _)).1 <|
    (norm_det_sq_le _).trans (Real.exp_le_one_iff.2 (sub_nonpos.2 ?_))
  --> s : Finset (BasisIndex H)  ⊢ ‖finiteSection s T‖ ^ 2 ≤ ↑(Fintype.card ↥s)
  rw [frobenius_sq, Finset.sum_comm, ← nsmul_one]
  --> ⊢ ∑ y, ∑ x, ‖finiteSection s T x y‖ ^ 2 ≤ Fintype.card ↥s • 1
  exact Finset.sum_le_card_nsmul _ _ _ fun j _ =>
    ((fixedBasis.orthonormal.comp _ Subtype.val_injective).sum_inner_products_le
      (T (fixedBasis j.1))).trans
      (pow_le_one₀ (norm_nonneg _) ((h _).trans_eq (fixedBasis.orthonormal.1 _)))

end HasDet

/-- Row and column operations decouple the direction `|u⟩⟨v|` from a contraction. -/
theorem exists_decoupled_contraction (h : ∀ x, ‖T x‖ ≤ ‖x‖) {u v : H} (hu : ‖u‖ = 1)
    (hv : ‖v‖ = 1) :
    ∃ u' v', ∀ c : ℂ,
      ‖c‖ = 1 → ∀ x, ‖(T + ketBra u' v + ketBra u v' + c • ketBra u v) x‖ ≤ ‖x‖ := by
  have pyth {u : H} (hu : ‖u‖ = 1) (x : H) (c : ℂ) :
      ‖x - ⟪u, x⟫ • u + c • u‖ ^ 2 = ‖x - ⟪u, x⟫ • u‖ ^ 2 + ‖c‖ ^ 2 := by
    rw [norm_add_sq (𝕜 := ℂ)]
    --> ⊢ ‖x - ⟪u, x⟫ • u‖ ^ 2 + 2 * RCLike.re ⟪x - ⟪u, x⟫ • u, c • u⟫ + ‖c • u‖ ^ 2 = ‖x - ⟪u, x⟫ • u‖ ^ 2 + ‖c‖ ^ 2
    simp [inner_smul_right, inner_sub_left, inner_smul_left, norm_smul, hu]
  -- Clear the column of `v` and the row of `u`. What remains is the orthogonal sum of `c` and a
  -- part of `T`.
  refine ⟨-T v, -star (T + ketBra (-T v) v) u, fun c hc x => le_of_sq_le_sq ?_ (norm_nonneg x)⟩
  --> c : ℂ;  hc : ‖c‖ = 1;  x : H
  --> ⊢ ‖(T + ketBra (-T v) v + ketBra u (-(star (T + ketBra (-T v) v)) u) + c • ketBra u v) x‖ ^ 2 ≤ ‖x‖ ^ 2
  have hx : (T + ketBra (-T v) v) x = T (x - ⟪v, x⟫ • v) := by
    rw [add_apply, ketBra_apply, T.map_sub, T.map_smul, smul_neg, sub_eq_add_neg]
  rw [add_apply, add_apply, smul_apply, ketBra_apply, ketBra_apply, inner_neg_left,
    ← inner_star_apply, star_star, hx, neg_smul, ← sub_eq_add_neg, smul_smul, pyth hu, norm_mul, hc]
  --> ⊢ ‖T (x - ⟪v, x⟫ • v) - ⟪u, T (x - ⟪v, x⟫ • v)⟫ • u‖ ^ 2 + (1 * ‖⟪v, x⟫‖) ^ 2 ≤ ‖x‖ ^ 2
  have h₁ := pow_le_pow_left₀ (norm_nonneg _) (h (x - ⟪v, x⟫ • v)) 2
  --> h₁ : ‖T (x - ⟪v, x⟫ • v)‖ ^ 2 ≤ ‖x - ⟪v, x⟫ • v‖ ^ 2
  generalize T (x - ⟪v, x⟫ • v) = y at h₁ ⊢
  --> y : H;  h₁ : ‖y‖ ^ 2 ≤ ‖x - ⟪v, x⟫ • v‖ ^ 2  ⊢ ‖y - ⟪u, y⟫ • u‖ ^ 2 + (1 * ‖⟪v, x⟫‖) ^ 2 ≤ ‖x‖ ^ 2
  have h₂ := pyth hu y ⟪u, y⟫
  --> h₂ : ‖y - ⟪u, y⟫ • u + ⟪u, y⟫ • u‖ ^ 2 = ‖y - ⟪u, y⟫ • u‖ ^ 2 + ‖⟪u, y⟫‖ ^ 2
  have h₃ := pyth hv x ⟪v, x⟫
  --> h₃ : ‖x - ⟪v, x⟫ • v + ⟪v, x⟫ • v‖ ^ 2 = ‖x - ⟪v, x⟫ • v‖ ^ 2 + ‖⟪v, x⟫‖ ^ 2
  rw [sub_add_cancel] at h₂ h₃
  --> h₂ : ‖y‖ ^ 2 = ‖y - ⟪u, y⟫ • u‖ ^ 2 + ‖⟪u, y⟫‖ ^ 2
  --> h₃ : ‖x‖ ^ 2 = ‖x - ⟪v, x⟫ • v‖ ^ 2 + ‖⟪v, x⟫‖ ^ 2
  linarith [sq_nonneg ‖⟪u, y⟫‖]

/-- A minor of a contraction is at most the product of the norms of its border. -/
theorem HasDet.norm_minorDet_le (hT : HasDet T) (h : ∀ x, ‖T x‖ ≤ ‖x‖) (a b : Fin k → H) :
    ‖minorDet T a b‖ ≤ ∏ j, ‖a j‖ * ‖b j‖ := by
  induction k generalizing T with
  --> a b : Fin 0 → H
  | zero => rw [minorDet, Fin.prod_univ_zero]; /-> ⊢ ‖fredholmDet T‖ ≤ 1 -/ exact hT.norm_fredholmDet_le_one h
  | succ k ih =>
    --> ih : ∀ {T : H →L[ℂ] H}, HasDet T → (∀ (x : H), ‖T x‖ ≤ ‖x‖) → ∀ (a b : Fin k → H), ‖minorDet T a b‖ ≤ ∏ j, ‖a j‖ * ‖b j‖
    --> a b : Fin (k + 1) → H
    by_cases h₀ : ketBra (b 0) (a 0) = 0
    --> h₀ : ketBra (b 0) (a 0) = 0
    · rw [minorDet, h₀, add_zero, sub_self, norm_zero]; /-> ⊢ 0 ≤ ∏ j, ‖a j‖ * ‖b j‖ -/ positivity
    --> h₀ : ¬ketBra (b 0) (a 0) = 0
    obtain ⟨hb, ha⟩ := not_or.1 (InnerProductSpace.rankOne_eq_zero.not.1 h₀)
    --> hb : ¬b 0 = 0;  ha : ¬a 0 = 0
    obtain ⟨u, v, hu, hv, huv⟩ :
        ∃ u v, ‖u‖ = 1 ∧ ‖v‖ = 1 ∧ ketBra (b 0) (a 0) = (‖a 0‖ * ‖b 0‖ : ℂ) • ketBra u v := by
      refine ⟨_, _, norm_smul_inv_norm (𝕜 := ℂ) hb, norm_smul_inv_norm (𝕜 := ℂ) ha,
        ContinuousLinearMap.ext fun x => ?_⟩
      --> x : H
      --> ⊢ (ketBra (b 0) (a 0)) x = ((↑‖a 0‖ * ↑‖b 0‖) • ketBra ((↑‖b 0‖)⁻¹ • b 0) ((↑‖a 0‖)⁻¹ • a 0)) x
      simp only [smul_apply, ketBra_apply, inner_smul_left, smul_smul]
      --> ⊢ ⟪a 0, x⟫ • b 0 = (↑‖a 0‖ * ↑‖b 0‖ * ((starRingEnd ℂ) (↑‖a 0‖)⁻¹ * ⟪a 0, x⟫ * (↑‖b 0‖)⁻¹)) • b 0
      have ha : (‖a 0‖ : ℂ) ≠ 0 := by simpa
      have hb : (‖b 0‖ : ℂ) ≠ 0 := by simpa
      exact congrArg (· • b 0) (by simp [field])
    -- Operations on rows and columns decouple the first pair of vectors, and keep a contraction.
    obtain ⟨u', v', hc⟩ := exists_decoupled_contraction h hu hv
    --> u' v' : H
    --> hc : ∀ (c : ℂ), ‖c‖ = 1 → ∀ (x : H), ‖(T + ketBra u' v + ketBra u v' + c • ketBra u v) x‖ ≤ ‖x‖
    have hT' := (hT.add_ketBra u' v).add_ketBra u v'
    --> hT' : HasDet (T + ketBra u' v + ketBra u v')
    have hcol := (hT.add_ketBra u' v).minorDet_add_col (vecCons v (a ·.succ))
      (vecCons u (b ·.succ)) v' 0
    --> hcol : minorDet (T + ketBra u' v + ketBra (vecCons u (fun x => b x.succ) 0) v') (vecCons v fun x => a x.succ) (vecCons u fun x => b x.succ) = minorDet (T + ketBra u' v) (vecCons v fun x => a x.succ) (vecCons u fun x => b x.succ)
    have hrow := hT.minorDet_add_row (vecCons v (a ·.succ)) (vecCons u (b ·.succ)) u' 0
    --> hrow : minorDet (T + ketBra u' (vecCons v (fun x => a x.succ) 0)) (vecCons v fun x => a x.succ) (vecCons u fun x => b x.succ) = minorDet T (vecCons v fun x => a x.succ) (vecCons u fun x => b x.succ)
    simp only [minorDet, Matrix.cons_val_zero, Matrix.cons_val_succ] at hcol hrow
    --> hcol : ((minorDet (T + ketBra u' v + ketBra u v' + ketBra u v) (fun x => a x.succ) fun x => b x.succ) - minorDet (T + ketBra u' v + ketBra u v') (fun x => a x.succ) fun x => b x.succ) = (minorDet (T + ketBra u' v + ketBra u v) (fun x => a x.succ) fun x => b x.succ) - minorDet (T + ketBra u' v) (fun x => a x.succ) fun x => b x.succ
    --> hrow : ((minorDet (T + ketBra u' v + ketBra u v) (fun x => a x.succ) fun x => b x.succ) - minorDet (T + ketBra u' v) (fun x => a x.succ) fun x => b x.succ) = (minorDet (T + ketBra u v) (fun x => a x.succ) fun x => b x.succ) - minorDet T (fun x => a x.succ) fun x => b x.succ
    have hle (c h₁) :=
      ih (hT'.add ((isTraceClass_ketBra u v).smul c)) (hc c h₁) (a ·.succ) (b ·.succ)
    --> hle : ∀ (c : ℂ), ‖c‖ = 1 → ‖minorDet (T + ketBra u' v + ketBra u v' + c • ketBra u v) (fun x => a x.succ) fun x => b x.succ‖ ≤ ∏ j, ‖a j.succ‖ * ‖b j.succ‖
    simp only [hT'.minorDet_add_smul_ketBra, hcol, hrow] at hle
    -- The minor is half the difference of two smaller ones, in which that pair has the entry `±1`.
    --> hle : ∀ (c : ℂ), ‖c‖ = 1 → ‖(minorDet (T + ketBra u' v + ketBra u v') (fun x => a x.succ) fun x => b x.succ) + c * ((minorDet (T + ketBra u v) (fun x => a x.succ) fun x => b x.succ) - minorDet T (fun x => a x.succ) fun x => b x.succ)‖ ≤ ∏ j, ‖a j.succ‖ * ‖b j.succ‖
    have h₂ := norm_sub_le_of_le (hle 1 norm_one) (hle (-1) (by simp))
    rw [add_sub_add_left_eq_sub, ← sub_mul, norm_mul, show ‖(1 - -1 : ℂ)‖ = 2 by norm_num] at h₂
    --> h₂ : 2 * ‖(minorDet (T + ketBra u v) (fun x => a x.succ) fun x => b x.succ) - minorDet T (fun x => a x.succ) fun x => b x.succ‖ ≤ ∏ j, ‖a j.succ‖ * ‖b j.succ‖ + ∏ j, ‖a j.succ‖ * ‖b j.succ‖
    rw [minorDet, huv, hT.minorDet_add_smul_ketBra, add_sub_cancel_left, Fin.prod_univ_succ]
    --> ⊢ ‖↑‖a 0‖ * ↑‖b 0‖ * ((minorDet (T + ketBra u v) (fun j => a j.succ) fun j => b j.succ) - minorDet T (fun j => a j.succ) fun j => b j.succ)‖ ≤ ‖a 0‖ * ‖b 0‖ * ∏ i, ‖a i.succ‖ * ‖b i.succ‖
    exact norm_mul_le_of_le (by simp) (by linarith)

attribute [irreducible] minorDet

end Jellium.Math

end Jellium.Math.Operator.Minor

section Jellium.Math.Operator.Mixture

/-!
# Determinants depend continuously on the kernel

Given vectors `e x`, the operator `∫ g(x) |e x⟩⟨e x| dx` is of trace class. Its determinant and
minors depend only on the kernel `⟨e x, e y⟩`, and converge when the kernel converges pointwise,
even if the Hilbert spaces differ. For the operator is close to a finite sum of operators
`|e y⟩⟨e x|`, and both that sum's determinant and its distance from the operator are explicit in the
kernel.

This gives the thermodynamic limit of a kicked Fermi sea. There `e x` is the hole that an electron
leaves at `x`, the kernel is the one-body density matrix, and the *mixture* with the weight `g` is
`P g P`. A *frame* is any bounded measurable family `e`, and a *moment* is an entry of a density
matrix under a one-body factor `u`.

## Main statements

* `IsFrame.isTraceClass_mixture`: an integrable weight gives an operator of trace class.
* `tendstoOp_mixture` and `TendstoOp.tendsto_minorDet`: the moments converge with the kernel and the
  weight.
-/

open MeasureTheory Filter Topology
open scoped Shortcuts ComplexConjugate ComplexInnerProductSpace

namespace Jellium.Math

variable {H : Type*} [NormedAddCommGroup H] [InnerProductSpace ℂ H] [CompleteSpace H]
  {X : Type*} {e : X → H} {k : ℕ} {ι : Type*} {l : Filter ι} {H' : ι → Type*}
  [∀ n, NormedAddCommGroup (H' n)] [∀ n, InnerProductSpace ℂ (H' n)] [∀ n, CompleteSpace (H' n)]
  {e' : ∀ n, X → H' n} {A : H →L[ℂ] H} {A' : ∀ n, H' n →L[ℂ] H' n}

variable (e) in
/-- The Hilbert-Schmidt closure of the span of the operators `|e y⟩⟨e x|`. -/
noncomputable def ketBraSpan : Submodule ℂ (lp (fun _ : BasisIndex H × BasisIndex H => ℂ) 2) :=
  .topologicalClosure (.span ℂ (.range fun p : X × X => (isHS_ketBra (e p.1) (e p.2)).vec))

theorem ketBra_mem_ketBraSpan (y x : X) : (isHS_ketBra (e y) (e x)).vec ∈ ketBraSpan e :=
  Submodule.le_topologicalClosure _ (Submodule.subset_span ⟨(y, x), rfl⟩)

theorem IsHS.vec_sub_ketBra (hA : IsHS A) (c : ℂ) (u v : H) :
    (hA.sub (isHS_ketBra (c • u) v)).vec = hA.vec - c • (isHS_ketBra u v).vec :=
  lp.ext <| show entry _ = entry A - c • entry (ketBra u v) by
    rw [entry_sub, ← smul_ketBra, entry_smul]

variable (l e' e A' A) in
/-- The operators `A' n`, seen from the vectors `e' n`, tend to `A`, seen from the vectors `e`. -/
structure TendstoOp : Prop where
  isTraceClass' : ∀ n, IsTraceClass (A' n)
  isTraceClass : IsTraceClass A
  /-- The limit can be approximated by finite sums of the operators `|e y⟩⟨e x|`. -/
  mem : isTraceClass.isHS.vec ∈ ketBraSpan e
  kernel : ∀ x y, Tendsto (fun n => ⟪e' n x, e' n y⟫) l (𝓝 ⟪e x, e y⟫)
  element : ∀ x y, Tendsto (fun n => ⟪A' n (e' n x), e' n y⟫) l (𝓝 ⟪A (e x), e y⟫)
  norm : Tendsto (fun n => hsNorm (A' n)) l (𝓝 (hsNorm A))
  trace : Tendsto (fun n => trace (A' n)) l (𝓝 (trace A))

namespace TendstoOp

variable (h : TendstoOp e l e' A A')
include h

/-- The operators still converge if we take the same term of rank one from each. -/
theorem sub_ketBra (c : ℂ) (y x : X) :
    TendstoOp e l e' (A - ketBra (c • e y) (e x)) fun n => A' n - ketBra (c • e' n y) (e' n x) where
  isTraceClass' n := (h.isTraceClass' n).sub (isTraceClass_ketBra _ _)
  isTraceClass := h.isTraceClass.sub (isTraceClass_ketBra _ _)
  mem := by
    --> ⊢ ⋯.vec ∈ ketBraSpan e
    rw [h.isTraceClass.isHS.vec_sub_ketBra]
    --> ⊢ ⋯.vec - c • ⋯.vec ∈ ketBraSpan e
    exact Submodule.sub_mem _ h.mem (Submodule.smul_mem _ c (ketBra_mem_ketBraSpan y x))
  kernel := h.kernel
  element a b := by
    --> ⊢ Tendsto (fun n => ⟪(A' n - ketBra (c • e' n y) (e' n x)) (e' n a), e' n b⟫) l (𝓝 ⟪(A - ketBra (c • e y) (e x)) (e a), e b⟫)
    simp only [sub_apply, ketBra_apply, inner_sub_left, inner_smul_left, inner_conj_symm]
    --> ⊢ Tendsto (fun n => ⟪(A' n) (e' n a), e' n b⟫ - ⟪e' n a, e' n x⟫ * ((starRingEnd ℂ) c * ⟪e' n y, e' n b⟫)) l (𝓝 (⟪A (e a), e b⟫ - ⟪e a, e x⟫ * ((starRingEnd ℂ) c * ⟪e y, e b⟫)))
    exact (h.element a b).sub ((h.kernel a x).mul ((h.kernel y b).const_mul _))
  norm := by
    --> ⊢ Tendsto (fun n => hsNorm (A' n - ketBra (c • e' n y) (e' n x))) l (𝓝 (hsNorm (A - ketBra (c • e y) (e x))))
    have hn (x) : Tendsto (fun n => ‖e' n x‖) l (𝓝 ‖e x‖) := by
      simp only [norm_eq_sqrt_re_inner (𝕜 := ℂ)]
      --> ⊢ Tendsto (fun n => √(RCLike.re ⟪e' n x, e' n x⟫)) l (𝓝 √(RCLike.re ⟪e x, e x⟫))
      exact ((RCLike.continuous_re.tendsto _).comp (h.kernel x x)).sqrt
    rw [← Real.sqrt_sq (hsNorm_nonneg (A - _))]
    --> ⊢ Tendsto … l (𝓝 √(hsNorm (A - ketBra (c • e y) (e x)) ^ 2))
    refine .congr (fun n => Real.sqrt_sq (hsNorm_nonneg _)) (.sqrt ?_)
    --> ⊢ Tendsto (fun n => … ^ 2) l (𝓝 …)
    simp only [h.isTraceClass.isHS.hsNorm_sub_sq (isHS_ketBra _ _),
      (h.isTraceClass' _).isHS.hsNorm_sub_sq (isHS_ketBra _ _), hsInner_ketBra, hsNorm_ketBra,
      norm_smul, inner_smul_right]
    --> ⊢ Tendsto (fun n => hsNorm (A' n) ^ 2 - 2 * (c * ⟪(A' n) (e' n x), e' n y⟫).re + (‖c‖ * ‖e' n y‖ * ‖e' n x‖) ^ 2) l (𝓝 (hsNorm A ^ 2 - 2 * (c * ⟪A (e x), e y⟫).re + (‖c‖ * ‖e y‖ * ‖e x‖) ^ 2))
    exact ((h.norm.pow 2).sub
      (((Complex.continuous_re.tendsto _).comp ((h.element x y).const_mul c)).const_mul 2)).add
      ((((hn y).const_mul _).mul (hn x)).pow 2)
  trace := by
    --> ⊢ Tendsto (fun n => Math.trace (A' n - ketBra (c • e' n y) (e' n x))) l (𝓝 (Math.trace (A - ketBra (c • e y) (e x))))
    simp only [h.isTraceClass.trace_sub (isTraceClass_ketBra _ _),
      (h.isTraceClass' _).trace_sub (isTraceClass_ketBra _ _), trace_ketBra, inner_smul_right]
    --> ⊢ Tendsto (fun n => Math.trace (A' n) - c * ⟪e' n x, e' n y⟫) l (𝓝 (Math.trace A - c * ⟪e x, e y⟫))
    exact h.trace.sub ((h.kernel x y).const_mul c)

/-- The distance from a finite sum converges. -/
theorem tendsto_hsNorm_sub_sum (c : X × X → ℂ) (s : Finset (X × X)) :
    let d := ‖h.isTraceClass.isHS.vec - ∑ p ∈ s, c p • (isHS_ketBra (e p.1) (e p.2)).vec‖
    hsNorm (A - ∑ p ∈ s, ketBra (c p • e p.1) (e p.2)) = d ∧
    Tendsto (fun n => hsNorm (A' n - ∑ p ∈ s, ketBra (c p • e' n p.1) (e' n p.2))) l (𝓝 d) := by
  induction s using Finset.cons_induction generalizing A A' with
  --> ⊢ let d := ‖⋯.vec - ∑ p ∈ ∅, c p • ⋯.vec‖; hsNorm (A - ∑ p ∈ ∅, ketBra (c p • e p.1) (e p.2)) = d ∧ Tendsto (fun n => hsNorm (A' n - ∑ p ∈ ∅, ketBra (c p • e' n p.1) (e' n p.2))) l (𝓝 d)
  | empty => simpa only [Finset.sum_empty, sub_zero, IsHS.norm_vec, true_and] using h.norm
  | cons p s _ ih =>
    --> p : X × X;  h✝ : p ∉ s
    --> ih : ∀ {A : H →L[ℂ] H} {A' : (n : ι) → H' n →L[ℂ] H' n} (h : TendstoOp e l e' A A'), let d := ‖⋯.vec - ∑ p ∈ s, c p • ⋯.vec‖; hsNorm (A - ∑ p ∈ s, ketBra (c p • e p.1) (e p.2)) = d ∧ Tendsto (fun n => hsNorm (A' n - ∑ p ∈ s, ketBra (c p • e' n p.1) (e' n p.2))) l (𝓝 d)
    --> ⊢ let d := ‖⋯.vec - ∑ p ∈ Finset.cons p s h✝, c p • ⋯.vec‖; hsNorm (A - ∑ p ∈ Finset.cons p s h✝, ketBra (c p • e p.1) (e p.2)) = d ∧ Tendsto (fun n => hsNorm (A' n - ∑ p ∈ Finset.cons p s h✝, ketBra (c p • e' n p.1) (e' n p.2))) l (𝓝 d)
    simp only [Finset.sum_cons, ← sub_sub, ← IsHS.vec_sub_ketBra]
    --> ⊢ hsNorm (A - ketBra (c p • e p.1) (e p.2) - ∑ p ∈ s, ketBra (c p • e p.1) (e p.2)) = ‖⋯.vec - ∑ p ∈ s, c p • ⋯.vec‖ ∧ Tendsto (fun n => hsNorm (A' n - ketBra (c p • e' n p.1) (e' n p.2) - ∑ p ∈ s, ketBra (c p • e' n p.1) (e' n p.2))) l (𝓝 ‖⋯.vec - ∑ p ∈ s, c p • ⋯.vec‖)
    exact ih (h.sub_ketBra (c p) p.1 p.2)

/-- The regularised determinants converge, although the operators act on different spaces. -/
theorem tendsto_carlemanDet : Tendsto (fun n => carlemanDet (A' n)) l (𝓝 (carlemanDet A)) := by
  classical
  refine Metric.tendsto_nhds.2 fun ε hε => ?_
  --> ε : ℝ;  hε : ε > 0  ⊢ ∀ᶠ (x : ι) in l, dist (carlemanDet (A' x)) (carlemanDet A) < ε
  have hε' : 0 < ε / 3 := by positivity
  obtain ⟨η, hη, hsmall⟩ :=
    Metric.eventually_nhds_iff.1 ((tendsto_detConst_mul (hsNorm A)).eventually_lt_const hε')
  -- Approximate `A` by a finite sum. In the limit, the same sum of the vectors `e' n` approximates
  -- `A' n` just as well.
  --> η : ℝ;  hη : η > 0;  hsmall : ∀ ⦃y : ℝ⦄, dist y 0 < η → detConst (hsNorm A + y) * y < ε / 3
  obtain ⟨_, hF, hdist⟩ := Metric.mem_closure_iff.1 h.mem η hη
  --> w✝ : ↥(lp (fun x => ℂ) 2);  hF : w✝ ∈ ↑(Submodule.span ℂ (Set.range fun p => ⋯.vec)).toAddSubmonoid
  --> hdist : dist ⋯.vec w✝ < η
  obtain ⟨c, rfl⟩ := Finsupp.mem_span_range_iff_exists_finsupp.1 hF
  --> c : X × X →₀ ℂ
  --> hF : (c.sum fun i a => a • ⋯.vec) ∈ ↑(Submodule.span ℂ (Set.range fun p => ⋯.vec)).toAddSubmonoid
  --> hdist : dist ⋯.vec (c.sum fun i a => a • ⋯.vec) < η
  obtain ⟨hd, hlim⟩ := h.tendsto_hsNorm_sub_sum c c.support
  --> hd : hsNorm (A - ∑ p ∈ c.support, ketBra (c p • e p.1) (e p.2)) = ‖⋯.vec - ∑ p ∈ c.support, c p • ⋯.vec‖
  --> hlim : Tendsto (fun n => hsNorm (A' n - ∑ p ∈ c.support, ketBra (c p • e' n p.1) (e' n p.2))) l (𝓝 ‖⋯.vec - ∑ p ∈ c.support, c p • ⋯.vec‖)
  rw [dist_eq_norm, Finsupp.sum, ← hd, ← abs_of_nonneg (hsNorm_nonneg _),
    ← Real.dist_0_eq_abs] at hdist
  --> hdist : dist (hsNorm (A - ∑ p ∈ c.support, ketBra (c p • e p.1) (e p.2))) 0 < η
  rw [← hd] at hlim
  -- The determinant of that sum is a continuous function of finitely many values of the kernel.
  --> hlim : Tendsto … l (𝓝 (hsNorm (A - ∑ p ∈ c.support, ketBra (c p • e p.1) (e p.2))))
  have hfin : Tendsto (fun n => carlemanDet (∑ p ∈ c.support, ketBra (c p • e' n p.1) (e' n p.2))) l
      (𝓝 (carlemanDet (∑ p ∈ c.support, ketBra (c p • e p.1) (e p.2)))) := by
    simp only [← c.support.sum_coe_sort, carlemanDet_sum_ketBra, inner_smul_right]
    --> ⊢ Tendsto (fun n => regDet (Matrix.of fun a b => c ↑b * ⟪e' n (↑a).2, e' n (↑b).1⟫)) l (𝓝 (regDet (Matrix.of fun a b => c ↑b * ⟪e (↑a).2, e (↑b).1⟫)))
    exact (continuous_regDet.tendsto _).comp
      (tendsto_pi_nhds.2 fun p => tendsto_pi_nhds.2 fun q => (h.kernel p.1.2 q.1.1).const_mul (c q))
  filter_upwards [Metric.tendsto_nhds.1 hfin _ hε',
    (((continuous_detConst.tendsto _).comp (h.norm.add hlim)).mul hlim).eventually_lt_const
      (hsmall hdist)] with n h₁ h₂
  --> n : ι
  --> h₁ : dist (carlemanDet (∑ p ∈ c.support, ketBra (c p • e' n p.1) (e' n p.2))) (carlemanDet (∑ p ∈ c.support, ketBra (c p • e p.1) (e p.2))) < ε / 3
  --> h₂ : (detConst ∘ fun x => hsNorm (A' x) + hsNorm (A' x - ∑ p ∈ c.support, ketBra (c p • e' x p.1) (e' x p.2))) n * hsNorm (A' n - ∑ p ∈ c.support, ketBra (c p • e' n p.1) (e' n p.2)) < ε / 3
  --> ⊢ dist (carlemanDet (A' n)) (carlemanDet A) < ε
  refine (dist_triangle4_right ..).trans_lt
    ((add_lt_add (add_lt_add (h₂.trans_le' ?_) ((hsmall hdist).trans_le' ?_)) h₁).trans_eq
      (add_thirds ε)) <;> rw [dist_eq_norm]
  --> ⊢ ‖carlemanDet (A' n) - carlemanDet (∑ p ∈ c.support, ketBra (c p • e' n p.1) (e' n p.2))‖ ≤ (detConst ∘ fun x => hsNorm (A' x) + hsNorm (A' x - ∑ p ∈ c.support, ketBra (c p • e' x p.1) (e' x p.2))) n * hsNorm (A' n - ∑ p ∈ c.support, ketBra (c p • e' n p.1) (e' n p.2))
  · exact (h.isTraceClass' n).isHS.norm_carlemanDet_sub_le
      (IsTraceClass.sum _ fun _ => isTraceClass_ketBra _ _).isHS
  --> ⊢ ‖carlemanDet A - carlemanDet (∑ p ∈ c.support, ketBra (c p • e p.1) (e p.2))‖ ≤ detConst (hsNorm A + hsNorm (A - ∑ p ∈ c.support, ketBra (c p • e p.1) (e p.2))) * hsNorm (A - ∑ p ∈ c.support, ketBra (c p • e p.1) (e p.2))
  · exact h.isTraceClass.isHS.norm_carlemanDet_sub_le
      (IsTraceClass.sum _ fun _ => isTraceClass_ketBra _ _).isHS

/-- Fredholm minors converge, even if the Hilbert space varies. -/
theorem tendsto_minorDet (x y : Fin k → X) :
    Tendsto (fun n => minorDet (1 + A' n) (fun j => e' n (x j)) fun j => e' n (y j)) l
      (𝓝 (minorDet (1 + A) (fun j => e (x j)) fun j => e (y j))) := by
  induction k generalizing A A' with
  | zero =>
    --> x y : Fin 0 → X
    simp only [minorDet, fredholmDet_one_add]
    --> ⊢ Tendsto (fun n => carlemanDet (A' n) * Complex.exp (Math.trace (A' n))) l (𝓝 (carlemanDet A * Complex.exp (Math.trace A)))
    exact h.tendsto_carlemanDet.mul h.trace.cexp
  | succ k ih =>
    --> ih : ∀ {A : H →L[ℂ] H} {A' : (n : ι) → H' n →L[ℂ] H' n}, TendstoOp e l e' A A' → ∀ (x y : Fin k → X), Tendsto (fun n => minorDet (1 + A' n) (fun j => e' n (x j)) fun j => e' n (y j)) l (𝓝 (minorDet (1 + A) (fun j => e (x j)) fun j => e (y j)))
    --> x y : Fin (k + 1) → X
    have h' := h.sub_ketBra (-1) (y 0) (x 0)
    --> h' : TendstoOp e l e' (A - ketBra (-1 • e (y 0)) (e (x 0))) fun n => A' n - ketBra (-1 • e' n (y 0)) (e' n (x 0))
    simp only [← smul_ketBra] at h'
    --> h' : TendstoOp e l e' (A - -1 • ketBra (e (y 0)) (e (x 0))) fun n => A' n - -1 • ketBra (e' n (y 0)) (e' n (x 0))
    simp only [neg_one_smul, sub_neg_eq_add] at h'
    --> h' : TendstoOp e l e' (A + ketBra (e (y 0)) (e (x 0))) fun n => A' n + ketBra (e' n (y 0)) (e' n (x 0))
    simp only [minorDet, add_assoc]
    --> ⊢ Tendsto (fun n => (minorDet (1 + (A' n + ketBra (e' n (y 0)) (e' n (x 0)))) (fun j => e' n (x j.succ)) fun j => e' n (y j.succ)) - minorDet (1 + A' n) (fun j => e' n (x j.succ)) fun j => e' n (y j.succ)) l (𝓝 ((minorDet (1 + (A + ketBra (e (y 0)) (e (x 0)))) (fun j => e (x j.succ)) fun j => e (y j.succ)) - minorDet (1 + A) (fun j => e (x j.succ)) fun j => e (y j.succ)))
    exact (ih h' _ _).sub (ih h _ _)

end TendstoOp

variable [MeasurableSpace X] {μ : Measure X} {g u : X → ℂ} {ρ : ℝ}

/-! ### Mixtures of projections -/

/-- The operator `∫ g(x) |e x⟩⟨e x| dx`. -/
noncomputable def mixture (μ : Measure X) (e : X → H) (g : X → ℂ) : H →L[ℂ] H :=
  ∫ x, g x • ketBra (e x) (e x) ∂μ

/-- In the Slater determinant with the kernel `⟨e x, e y⟩`, the expectation of
`ψ†(y₁) … ψ†(yₖ) ∏ u(zⱼ) ψ(xₖ) … ψ(x₁)`, where the product is over the remaining particles. -/
noncomputable def frameMoment (μ : Measure X) (e : X → H) (u : X → ℂ) (x y : Fin k → X) : ℂ :=
  minorDet (1 + mixture μ e (u · - 1)) (fun j => e (x j)) fun j => e (y j)

/-- A measurable family of vectors whose squared norms are at most `ρ`. -/
structure IsFrame (e : X → H) (ρ : ℝ) : Prop where
  measurable : StronglyMeasurable e
  norm_sq_le : ∀ x, ‖e x‖ ^ 2 ≤ ρ

omit [CompleteSpace H] in
theorem continuous_ketBra : Continuous fun v : H => ketBra v v :=
  ((ContinuousLinearMap.smulRightL ℂ H H).continuous.comp (innerSL ℂ).continuous).clm_apply
    continuous_id

theorem continuous_vec_ketBra : Continuous fun v : H => (isHS_ketBra v v).vec := by
  refine continuous_iff_continuous_dist.2 (.congr (.sqrt ?_) fun _ => Real.sqrt_sq dist_nonneg)
  --> ⊢ Continuous[instTopologicalSpaceProd, _] fun x => dist ⋯.vec ⋯.vec ^ 2
  simp only [dist_eq_norm, norm_sub_sq (𝕜 := ℂ), IsHS.norm_vec, IsHS.inner_vec, hsNorm_ketBra,
    hsInner_ketBra, ketBra_apply]
  --> ⊢ … fun x => (‖x.1‖ * ‖x.1‖) ^ 2 - 2 * RCLike.re ⟪⟪x.1, x.2⟫ • x.1, x.2⟫ + (‖x.2‖ * ‖x.2‖) ^ 2
  fun_prop

namespace IsFrame

variable (he : IsFrame e ρ) (hg : Integrable g μ)
include he

omit [CompleteSpace H] in
/-- A bounded operator has a bounded kernel. -/
theorem norm_inner_apply_le (A : H →L[ℂ] H) (x y : X) : ‖⟪A (e x), e y⟫‖ ≤ ‖A‖ * ρ := by
  refine (norm_inner_le_norm _ _).trans <|
    (mul_le_mul_of_nonneg_right (A.le_opNorm _) (norm_nonneg _)).trans ?_
  --> ⊢ ‖A‖ * ‖e x‖ * ‖e y‖ ≤ ‖A‖ * ρ
  rw [mul_assoc]
  --> ⊢ ‖A‖ * (‖e x‖ * ‖e y‖) ≤ ‖A‖ * ρ
  exact mul_le_mul_of_nonneg_left
    (by linarith [he.norm_sq_le x, he.norm_sq_le y, sq_nonneg (‖e x‖ - ‖e y‖)]) (norm_nonneg A)

omit [CompleteSpace H] in
theorem norm_inner_le (x y : X) : ‖⟪e x, e y⟫‖ ≤ ρ :=
  (norm_inner_le_norm _ _).trans
    (by linarith [he.norm_sq_le x, he.norm_sq_le y, sq_nonneg (‖e x‖ - ‖e y‖)])

include hg

omit [CompleteSpace H] in
theorem integrable_smul_ketBra : Integrable (fun x => g x • ketBra (e x) (e x)) μ :=
  hg.smul_bdd ρ (continuous_ketBra.comp_stronglyMeasurable he.measurable).aestronglyMeasurable
    (.of_forall fun x => by rw [norm_ketBra, ← sq]; /-> ⊢ ‖e x‖ ^ 2 ≤ ρ -/ exact he.norm_sq_le x)

/-- The matrix elements of a mixture. -/
theorem inner_mixture (v w : H) :
    ⟪v, mixture μ e g w⟫ = ∫ x, g x * (⟪e x, w⟫ * ⟪v, e x⟫) ∂μ := by
  have h := he.integrable_smul_ketBra hg
  --> h : Integrable (fun x => g x • ketBra (e x) (e x)) μ
  rw [mixture, ContinuousLinearMap.integral_apply h,
    ← integral_inner (h.apply_continuousLinearMap w)]
  --> ⊢ ∫ (x : X), ⟪v, (g x • ketBra (e x) (e x)) w⟫ ∂μ = ∫ (x : X), g x * (⟪e x, w⟫ * ⟪v, e x⟫) ∂μ
  simp only [smul_apply, ketBra_apply, inner_smul_right]

omit [CompleteSpace H] in
theorem mixture_add {g' : X → ℂ} (hg' : Integrable g' μ) :
    mixture μ e (fun x => g x + g' x) = mixture μ e g + mixture μ e g' := by
  simp only [mixture, add_smul]
  --> ⊢ ∫ (x : X), g x • ketBra (e x) (e x) + g' x • ketBra (e x) (e x) ∂μ = ∫ (x : X), g x • ketBra (e x) (e x) ∂μ + ∫ (x : X), g' x • ketBra (e x) (e x) ∂μ
  exact integral_add (he.integrable_smul_ketBra hg) (he.integrable_smul_ketBra hg')

/-- The adjoint of a mixture has the conjugate weight. -/
theorem star_mixture : star (mixture μ e g) = mixture μ e fun x => conj (g x) := by
  refine ContinuousLinearMap.ext fun w => ext_inner_left ℂ fun v => ?_
  --> w v : H  ⊢ ⟪v, (star (mixture μ e g)) w⟫ = ⟪v, (mixture μ e fun x => (starRingEnd ℂ) (g x)) w⟫
  rw [inner_star_apply, ← inner_conj_symm, he.inner_mixture hg, ← integral_conj,
    he.inner_mixture (g := fun x => conj (g x)) (Complex.conjCLE.integrable_comp_iff.2 hg)]
  --> ⊢ ∫ (x : X), (starRingEnd ℂ) (g x * (⟪e x, v⟫ * ⟪w, e x⟫)) ∂μ = ∫ (x : X), (starRingEnd ℂ) (g x) * (⟪e x, w⟫ * ⟪v, e x⟫) ∂μ
  simp only [map_mul, inner_conj_symm, mul_comm]

variable [SecondCountableTopology H]

/-- The trace commutes with the integral in a mixture. -/
theorem hasSum_inner_mixture (L R : H →L[ℂ] H) :
    HasSum (fun i => ⟪L (fixedBasis i), mixture μ e g (R (fixedBasis i))⟫)
      (∫ x, g x * ⟪star R (e x), star L (e x)⟫ ∂μ) := by
  -- By Parseval's formula, the squared coefficients of the two vectors give a summable majorant.
  have hs (x) :=
    ((hasSum_coeff_sq (star R (e x))).add (hasSum_coeff_sq (star L (e x)))).mul_left ‖g x‖
  --> hs : ∀ (x : X), HasSum (fun i => ‖g x‖ * (‖⟪fixedBasis i, (star R) (e x)⟫‖ ^ 2 + ‖⟪fixedBasis i, (star L) (e x)⟫‖ ^ 2)) (‖g x‖ * (‖(star R) (e x)‖ ^ 2 + ‖(star L) (e x)‖ ^ 2))
  have hi (A : H →L[ℂ] H) : Integrable (fun x => ‖g x‖ * ‖A (e x)‖ ^ 2) μ :=
    hg.norm.mul_bdd (c := ‖A‖ ^ 2 * ρ)
        ((A.continuous.comp_stronglyMeasurable he.measurable).norm.pow 2).aestronglyMeasurable <|
      .of_forall fun x => by
        --> A : H →L[ℂ] H;  x : X  ⊢ ‖‖A (e x)‖ ^ 2‖ ≤ ‖A‖ ^ 2 * ρ
        rw [norm_pow, norm_norm]
        --> ⊢ ‖A (e x)‖ ^ 2 ≤ ‖A‖ ^ 2 * ρ
        exact (pow_le_pow_left₀ (norm_nonneg _) (A.le_opNorm _) 2).trans
          ((mul_pow ..).trans_le (mul_le_mul_of_nonneg_left (he.norm_sq_le x) (sq_nonneg _)))
  simp only [he.inner_mixture hg]
  --> ⊢ HasSum (fun i => ∫ (x : X), g x * (⟪e x, R (fixedBasis i)⟫ * ⟪L (fixedBasis i), e x⟫) ∂μ) …
  refine hasSum_integral_of_dominated_convergence _
    (fun i => hg.1.fun_mul (he.measurable.aestronglyMeasurable.inner_const.fun_mul
      he.measurable.aestronglyMeasurable.const_inner))
    (fun i => .of_forall fun x => ?_) (.of_forall fun x => (hs x).summable) ?_
    (.of_forall fun x => .mul_left _ ?_)
  --> i : BasisIndex H;  x : X
  --> ⊢ ‖…‖ ≤ ‖g x‖ * (‖⟪fixedBasis i, (star R) (e x)⟫‖ ^ 2 + ‖⟪fixedBasis i, (star L) (e x)⟫‖ ^ 2)
  · rw [norm_mul, norm_mul, inner_star_apply, inner_star_apply, norm_inner_symm (e x)]
    --> ⊢ ‖g x‖ * (‖⟪R (fixedBasis i), e x⟫‖ * ‖⟪L (fixedBasis i), e x⟫‖) ≤ ‖g x‖ * (‖⟪R (fixedBasis i), e x⟫‖ ^ 2 + ‖⟪L (fixedBasis i), e x⟫‖ ^ 2)
    exact mul_le_mul_of_nonneg_left ((two_mul_le_add_sq _ _).trans'
      (by rw [mul_assoc]; exact le_mul_of_one_le_left (by positivity) one_le_two)) (norm_nonneg _)
  --> ⊢ Integrable (fun a => ∑' (n : BasisIndex H), ‖g a‖ * (‖⟪fixedBasis n, (star R) (e a)⟫‖ ^ 2 + ‖⟪fixedBasis n, (star L) (e a)⟫‖ ^ 2)) μ
  · simp only [(hs _).tsum_eq]
    --> ⊢ Integrable (fun a => ‖g a‖ * (‖(star R) (e a)‖ ^ 2 + ‖(star L) (e a)‖ ^ 2)) μ
    simpa only [mul_add] using (hi _).fun_add (hi _)
  --> x : X
  --> ⊢ HasSum (fun n => ⟪e x, R (fixedBasis n)⟫ * ⟪L (fixedBasis n), e x⟫) ⟪(star R) (e x), (star L) (e x)⟫
  · simpa only [ketBra_apply, inner_smul_right] using hasSum_inner_ketBra L R (e x) (e x)

theorem isTraceClass_mixture : IsTraceClass (mixture μ e g) :=
  ⟨fun L R => (he.hasSum_inner_mixture hg L R).summable⟩

/-- The Hilbert-Schmidt product of an operator with a mixture. -/
theorem hsInner_mixture (A : H →L[ℂ] H) :
    hsInner A (mixture μ e g) = ∫ x, g x * ⟪A (e x), e x⟫ ∂μ := by
  simpa only [hsInner, trace, mul_apply_eq_comp, star_one, one_apply_eq_self, inner_star_apply]
    using (he.hasSum_inner_mixture hg A 1).tsum_eq

theorem trace_mixture : trace (mixture μ e g) = ∫ x, g x * ⟪e x, e x⟫ ∂μ := by
  simpa only [hsInner, star_one, one_mul, one_apply_eq_self] using he.hsInner_mixture hg 1

omit [SecondCountableTopology H] in
theorem integrable_smul_vec : Integrable (fun x => g x • (isHS_ketBra (e x) (e x)).vec) μ :=
  hg.smul_bdd ρ (continuous_vec_ketBra.comp_stronglyMeasurable he.measurable).aestronglyMeasurable
    (.of_forall fun x => by rw [IsHS.norm_vec, hsNorm_ketBra, ← sq]; exact he.norm_sq_le x)

theorem vec_mixture :
    (he.isTraceClass_mixture hg).isHS.vec = ∫ x, g x • (isHS_ketBra (e x) (e x)).vec ∂μ :=
  lp.ext <| funext fun p => (he.inner_mixture hg _ _).trans <|
    .trans (integral_congr_ae (.of_forall fun x => congrArg (g x * ·) (inner_smul_right ..).symm))
      ((lp.evalCLM ℂ _ 2 p).integral_comp_comm (he.integrable_smul_vec hg))

/-- The `L¹` norm of the weight controls the Hilbert-Schmidt norm. -/
theorem hsNorm_mixture_le : hsNorm (mixture μ e g) ≤ (∫ x, ‖g x‖ ∂μ) * ρ := by
  rw [← (he.isTraceClass_mixture hg).isHS.norm_vec, he.vec_mixture hg, ← integral_mul_const]
  --> ⊢ ‖∫ (x : X), g x • ⋯.vec ∂μ‖ ≤ ∫ (a : X), ‖g a‖ * ρ ∂μ
  refine norm_integral_le_of_norm_le (hg.norm.mul_const ρ) (.of_forall fun x => ?_)
  --> x : X  ⊢ ‖g x • ⋯.vec‖ ≤ ‖g x‖ * ρ
  rw [norm_smul, IsHS.norm_vec, hsNorm_ketBra, ← sq]
  --> ⊢ ‖g x‖ * ‖e x‖ ^ 2 ≤ ‖g x‖ * ρ
  exact mul_le_mul_of_nonneg_left (he.norm_sq_le x) (norm_nonneg _)

theorem mixture_mem_ketBraSpan : (he.isTraceClass_mixture hg).isHS.vec ∈ ketBraSpan e := by
  rw [he.vec_mixture hg, ketBraSpan, ← Submodule.orthogonal_orthogonal_eq_closure]
  --> ⊢ ∫ (x : X), g x • ⋯.vec ∂μ ∈ (Submodule.span ℂ (Set.range fun p => ⋯.vec))ᗮᗮ
  intro w hw
  --> w : ↥(lp (fun x => ℂ) 2);  hw : w ∈ (Submodule.span ℂ (Set.range fun p => ⋯.vec))ᗮ
  --> ⊢ ⟪w, ∫ (x : X), g x • ⋯.vec ∂μ⟫ = 0
  rw [← integral_inner (he.integrable_smul_vec hg)]
  --> ⊢ ∫ (x : X), ⟪w, g x • ⋯.vec⟫ ∂μ = 0
  exact integral_eq_zero_of_ae (.of_forall fun x =>
    Submodule.inner_left_of_mem_orthogonal
      (Submodule.smul_mem _ _ (Submodule.subset_span (Set.mem_range_self (x, x)))) hw)

end IsFrame

variable [SecondCountableTopology H] [∀ n, SecondCountableTopology (H' n)] {ρ' : ℝ}

/-! ### Limits of mixtures -/

/-- Dominated convergence for mixtures. -/
theorem tendstoOp_mixture [l.IsCountablyGenerated] {g' : ι → X → ℂ} {G : X → ℝ} (he : IsFrame e ρ)
    (he' : ∀ n, IsFrame (e' n) ρ')
    (hK : ∀ x y, Tendsto (fun n => ⟪e' n x, e' n y⟫) l (𝓝 ⟪e x, e y⟫))
    (hg : Integrable g μ) (hm : ∀ n, AEStronglyMeasurable (g' n) μ) (hG : Integrable G μ)
    (hle : ∀ n x, ‖g' n x‖ ≤ G x) (hlim : ∀ x, Tendsto (g' · x) l (𝓝 (g x))) :
    TendstoOp e l e' (mixture μ e g) fun n => mixture μ (e' n) (g' n) := by
  have hg' (n) : Integrable (g' n) μ := hG.mono' (hm n) (.of_forall (hle n))
  have hA' (n) := (he' n).isTraceClass_mixture (hg' n)
  --> hA' : ∀ (n : ι), IsTraceClass (mixture μ (e' n) (g' n))
  have hA := he.isTraceClass_mixture hg
  -- The matrix elements, the norm and the trace are integrals of the kernel, which are dominated.
  --> hA : IsTraceClass (mixture μ e g)
  have dct {f' : ι → X → ℂ} {f : X → ℂ} (C : ℝ) (h₁ : ∀ x, Tendsto (f' · x) l (𝓝 (f x)))
      (h₂ : ∀ n, StronglyMeasurable (f' n)) (h₃ : ∀ n x, ‖f' n x‖ ≤ C) :
      Tendsto (fun n => ∫ x, g' n x * f' n x ∂μ) l (𝓝 (∫ x, g x * f x ∂μ)) :=
    tendsto_integral_filter_of_dominated_convergence _
      (.of_forall fun n => (hm n).mul (h₂ n).aestronglyMeasurable)
      (.of_forall fun n => .of_forall fun x => norm_mul_le_of_le (hle n x) (h₃ n x))
      (hG.mul_const C) (.of_forall fun x => (hlim x).mul (h₁ x))
  have hel (x y) := (dct _ (fun z => (hK z x).mul (hK y z))
    (fun n => ((he' n).measurable.inner stronglyMeasurable_const).mul
      (stronglyMeasurable_const.inner (he' n).measurable))
    fun n z => norm_mul_le_of_le ((he' n).norm_inner_le z x) ((he' n).norm_inner_le y z)).star
  --> hel : ∀ (x y : X), Tendsto (fun x_1 => star (∫ (x_2 : X), g' x_1 x_2 * (⟪e' x_1 x_2, e' x_1 x⟫ * ⟪e' x_1 y, e' x_1 x_2⟫) ∂μ)) l (𝓝 (star (∫ (x_1 : X), g x_1 * (⟪e x_1, e x⟫ * ⟪e y, e x_1⟫) ∂μ)))
  simp only [← he.inner_mixture hg, ← (he' _).inner_mixture (hg' _), Complex.star_def,
    inner_conj_symm] at hel
  --> hel : ∀ (x y : X), Tendsto (fun x_1 => ⟪(mixture μ (e' x_1) (g' x_1)) (e' x_1 x), e' x_1 y⟫) l (𝓝 ⟪(mixture μ e g) (e x), e y⟫)
  refine ⟨hA', hA, he.mixture_mem_ketBraSpan hg, hK, hel, ?_, ?_⟩
  -- The squared Hilbert-Schmidt norm is an integral of the diagonal elements.
  --> ⊢ Tendsto (fun n => hsNorm (mixture μ (e' n) (g' n))) l (𝓝 (hsNorm (mixture μ e g)))
  · simp only [hA.isHS.hsNorm_eq_sqrt, (hA' _).isHS.hsNorm_eq_sqrt, he.hsInner_mixture hg,
      (he' _).hsInner_mixture (hg' _)]
    --> ⊢ Tendsto (fun n => √(∫ (x : X), g' n x * ⟪(mixture μ (e' n) (g' n)) (e' n x), e' n x⟫ ∂μ).re) l (𝓝 √(∫ (x : X), g x * ⟪(mixture μ e g) (e x), e x⟫ ∂μ).re)
    refine ((Complex.continuous_re.tendsto _).comp (dct ((∫ x, G x ∂μ) * ρ' * ρ') (fun x => hel x x)
      (fun n =>
        ((ContinuousLinearMap.continuous _).comp_stronglyMeasurable (he' n).measurable).inner
          (he' n).measurable)
      fun n x => ((he' n).norm_inner_apply_le _ x x).trans ?_)).sqrt
    --> n : ι;  x : X  ⊢ ‖mixture μ (e' n) (g' n)‖ * ρ' ≤ (∫ (x : X), G x ∂μ) * ρ' * ρ'
    have hρ := (sq_nonneg _).trans ((he' n).norm_sq_le x)
    --> hρ : 0 ≤ ρ'
    exact mul_le_mul_of_nonneg_right
      ((hA' n).isHS.norm_le.trans <| ((he' n).hsNorm_mixture_le (hg' n)).trans <|
        mul_le_mul_of_nonneg_right (integral_mono (hg' n).norm hG (hle n)) hρ) hρ
  --> ⊢ Tendsto (fun n => trace (mixture μ (e' n) (g' n))) l (𝓝 (trace (mixture μ e g)))
  · simp only [he.trace_mixture hg, (he' _).trace_mixture (hg' _)]
    --> ⊢ Tendsto (fun n => ∫ (x : X), g' n x * ⟪e' n x, e' n x⟫ ∂μ) l (𝓝 (∫ (x : X), g x * ⟪e x, e x⟫ ∂μ))
    exact dct _ (fun x => hK x x) (fun n => (he' n).measurable.inner (he' n).measurable)
      fun n x => (he' n).norm_inner_le x x

namespace IsFrame

variable (he : IsFrame e ρ) (hu : Integrable (u · - 1) μ) (x y : Fin k → X)
include he hu

/-- The moments depend only on the kernel. -/
theorem frameMoment_congr {f : X → H} (hf : IsFrame f ρ') (h : ∀ x y, ⟪f x, f y⟫ = ⟪e x, e y⟫) :
    frameMoment μ f u x y = frameMoment μ e u x y :=
  tendsto_const_nhds_iff.1 <| (tendstoOp_mixture (l := (atTop : Filter ℕ)) he (fun _ => hf)
    (fun x y => tendsto_const_nhds_iff.2 (h x y)) hu (fun _ => hu.1) hu.norm (fun _ _ => le_rfl)
    fun _ => tendsto_const_nhds).tendsto_minorDet x y

theorem frameMoment_conj :
    frameMoment μ e (fun z => conj (u z)) y x = conj (frameMoment μ e u x y) := by
  simp only [frameMoment, ← (HasDet.one.add (he.isTraceClass_mixture hu)).minorDet_star, star_add,
    star_one, he.star_mixture hu, map_sub, map_one]

end IsFrame

attribute [irreducible] mixture

end Jellium.Math

end Jellium.Math.Operator.Mixture

section Jellium.Math.Operator.Cluster

/-!
# Distant kicks are nearly independent

The moment of two kicks, each with its removed particle, differs from the product of their moments
by terms that contain either an overlap of the kicks or two factors of the kernel. We dominate each
kick by a positive operator, its `envelope`; the error is then the trace of their product. The
constants depend only on the density and on the `L¹` norms of the kicks.

These constants are huge, and never enter our numbers. We only need them to show that the
correlation is integrable over the distance, uniformly in the volume.

## Main statement

* `IsFrame.norm_frameMoment_sub_mul_le` bounds the connected part of a two-body moment.
-/

open MeasureTheory Filter Topology
open scoped Shortcuts ComplexConjugate ComplexInnerProductSpace ComplexOrder Matrix

namespace Jellium.Math

variable {H : Type*} [NormedAddCommGroup H] [InnerProductSpace ℂ H] {A B E F G : H →L[ℂ] H}
  {τ ε : ℝ}

/-- The operator matrix `[[G, A], [A†, G]]` is positive. For numbers, this would say that
`|A| ≤ G`. -/
def Dominates (G A : H →L[ℂ] H) : Prop := ∀ v w, 0 ≤ ⟪v, G v⟫ + ⟪v, A w⟫ + (⟪A w, v⟫ + ⟪w, G w⟫)

theorem Dominates.add (hA : Dominates F A) (hB : Dominates G B) : Dominates (F + G) (A + B) :=
  fun v w => (add_nonneg (hA v w) (hB v w)).trans_eq <| by
    --> ⊢ ⟪v, F v⟫ + ⟪v, A w⟫ + (⟪A w, v⟫ + ⟪w, F w⟫) + (⟪v, G v⟫ + ⟪v, B w⟫ + (⟪B w, v⟫ + ⟪w, G w⟫)) = ⟪v, (F + G) v⟫ + ⟪v, (A + B) w⟫ + (⟪(A + B) w, v⟫ + ⟪w, (F + G) w⟫)
    simp only [add_apply, inner_add_left, inner_add_right]; /-> ⊢ … = ⟪v, F v⟫ + ⟪v, G v⟫ + (⟪v, A w⟫ + ⟪v, B w⟫) + (⟪A w, v⟫ + ⟪B w, v⟫ + (⟪w, F w⟫ + ⟪w, G w⟫)) -/ ring

theorem Dominates.nonneg (h : Dominates G A) (v : H) : 0 ≤ ⟪v, G v⟫ := by
  simpa only [A.map_zero, inner_zero_left, inner_zero_right, add_zero] using h v 0

theorem Dominates.zero (h : Dominates G A) : Dominates G 0 := fun v w => by
  --> ⊢ 0 ≤ ⟪v, G v⟫ + ⟪v, 0 w⟫ + (⟪0 w, v⟫ + ⟪w, G w⟫)
  simpa only [zero_apply, inner_zero_left, inner_zero_right, add_zero, zero_add] using
    add_nonneg (h.nonneg v) (h.nonneg w)

theorem dominates_ketBra (a b : H) : Dominates (ketBra a a + ketBra b b) (ketBra b a) :=
  fun v w => by
    --> ⊢ 0 ≤ ⟪v, (ketBra a a + ketBra b b) v⟫ + ⟪v, (ketBra b a) w⟫ + (⟪(ketBra b a) w, v⟫ + ⟪w, (ketBra a a + ketBra b b) w⟫)
    refine (add_nonneg (star_mul_self_nonneg (⟪b, v⟫ + ⟪a, w⟫))
      (add_nonneg (star_mul_self_nonneg ⟪a, v⟫) (star_mul_self_nonneg ⟪b, w⟫))).trans_eq ?_
    --> ⊢ star (⟪b, v⟫ + ⟪a, w⟫) * (⟪b, v⟫ + ⟪a, w⟫) + (star ⟪a, v⟫ * ⟪a, v⟫ + star ⟪b, w⟫ * ⟪b, w⟫) = …
    simp only [add_apply, ketBra_apply, inner_add_right, inner_smul_left, inner_smul_right,
      Complex.star_def, map_add, inner_conj_symm]
    --> ⊢ (⟪v, b⟫ + ⟪w, a⟫) * (⟪b, v⟫ + ⟪a, w⟫) + (⟪v, a⟫ * ⟪a, v⟫ + ⟪w, b⟫ * ⟪b, w⟫) = ⟪a, v⟫ * ⟪v, a⟫ + ⟪b, v⟫ * ⟪v, b⟫ + ⟪a, w⟫ * ⟪v, b⟫ + (⟪w, a⟫ * ⟪b, v⟫ + (⟪a, w⟫ * ⟪w, a⟫ + ⟪b, w⟫ * ⟪w, b⟫))
    ring

variable [CompleteSpace H]

/-- In every finite basis, an operator and one that dominates it form a positive block matrix. -/
theorem Dominates.posSemidef (h : Dominates G A) (s : Finset (BasisIndex H)) :
    (Matrix.fromBlocks (finiteSection s G) (finiteSection s A) (finiteSection s A)ᴴ
      (finiteSection s G)).PosSemidef := by
  have key (A : H →L[ℂ] H) (x y : s → ℂ) : star x ⬝ᵥ finiteSection s A *ᵥ y =
      ⟪∑ i, x i • fixedBasis i.1, A (∑ i, y i • fixedBasis i.1)⟫ := by
    simp only [sum_inner, inner_smul_left]
    --> ⊢ star x ⬝ᵥ finiteSection s A *ᵥ y = ∑ x_1, (starRingEnd ℂ) (x x_1) * ⟪fixedBasis ↑x_1, A (∑ i, y i • fixedBasis ↑i)⟫
    simp only [map_sum, A.map_smul, inner_sum, inner_smul_right, mul_comm (y _)]
    --> ⊢ star x ⬝ᵥ finiteSection s A *ᵥ y = ∑ x_1, (starRingEnd ℂ) (x x_1) * ∑ x, ⟪fixedBasis ↑x_1, A (fixedBasis ↑x)⟫ * y x
    rfl
  have hpos (M : Matrix (s ⊕ s) (s ⊕ s) ℂ) (h : ∀ x, 0 ≤ star x ⬝ᵥ M *ᵥ x) : M.PosSemidef := by
    refine Matrix.isPositive_toEuclideanLin_iff.1
      ((LinearMap.isPositive_iff_complex _).2 fun x => ?_)
    --> x : EuclideanSpace ℂ (↥s ⊕ ↥s)
    --> ⊢ ↑(RCLike.re ⟪(Matrix.toEuclideanLin M) x, x⟫) = ⟪(Matrix.toEuclideanLin M) x, x⟫ ∧ 0 ≤ RCLike.re ⟪(Matrix.toEuclideanLin M) x, x⟫
    obtain ⟨t, ht, hx⟩ := RCLike.nonneg_iff_exists_ofReal.1 ((h x).trans_eq (dotProduct_comm _ _))
    --> t : ℝ;  ht : t ≥ 0;  hx : ↑t = M *ᵥ x.ofLp ⬝ᵥ star x.ofLp
    rw [← inner_conj_symm, show ⟪x, M.toEuclideanLin x⟫ = t from hx.symm]
    --> ⊢ ↑(RCLike.re ((starRingEnd ℂ) ↑t)) = (starRingEnd ℂ) ↑t ∧ 0 ≤ RCLike.re ((starRingEnd ℂ) ↑t)
    simpa using ht
  refine hpos _ fun x => ?_
  --> x : ↥s ⊕ ↥s → ℂ
  --> ⊢ 0 ≤ star x ⬝ᵥ Matrix.fromBlocks (finiteSection s G) (finiteSection s A) (finiteSection s A)ᴴ (finiteSection s G) *ᵥ x
  rw [← Sum.elim_comp_inl_inr x, Matrix.fromBlocks_mulVec, Function.star_sumElim,
    sumElim_dotProduct_sumElim, ← finiteSection_star]
  --> ⊢ 0 ≤ star (x ∘ Sum.inl) ⬝ᵥ (finiteSection s G *ᵥ (x ∘ Sum.inl ⊕ᵥ x ∘ Sum.inr) ∘ Sum.inl + finiteSection s A *ᵥ (x ∘ Sum.inl ⊕ᵥ x ∘ Sum.inr) ∘ Sum.inr) + star (x ∘ Sum.inr) ⬝ᵥ (finiteSection s (star A) *ᵥ (x ∘ Sum.inl ⊕ᵥ x ∘ Sum.inr) ∘ Sum.inl + finiteSection s G *ᵥ (x ∘ Sum.inl ⊕ᵥ x ∘ Sum.inr) ∘ Sum.inr)
  simp only [dotProduct_add, key, inner_star_apply, Sum.elim_comp_inl, Sum.elim_comp_inr]
  --> ⊢ 0 ≤ ⟪∑ i, (x ∘ Sum.inl) i • fixedBasis ↑i, G (∑ i, (x ∘ Sum.inl) i • fixedBasis ↑i)⟫ + ⟪∑ i, (x ∘ Sum.inl) i • fixedBasis ↑i, A (∑ i, (x ∘ Sum.inr) i • fixedBasis ↑i)⟫ + (⟪A (∑ i, (x ∘ Sum.inr) i • fixedBasis ↑i), ∑ i, (x ∘ Sum.inl) i • fixedBasis ↑i⟫ + ⟪∑ i, (x ∘ Sum.inr) i • fixedBasis ↑i, G (∑ i, (x ∘ Sum.inr) i • fixedBasis ↑i)⟫)
  exact h _ _

/-! ### Determinants with a bounded trace norm -/

/-- The consequences that we use of a trace norm of at most `τ`. -/
structure TraceBound (A : H →L[ℂ] H) (τ : ℝ) : Prop where
  isTraceClass : IsTraceClass A
  hsNorm_le : hsNorm A ≤ τ
  trace_le : ‖trace A‖ ≤ τ

/-- A bound on `det (1 + A)` if the trace norm of `A` is at most `τ`. -/
noncomputable def detBound (τ : ℝ) : ℝ := Real.exp (τ ^ 2 / 2) * Real.exp τ

/-- A Lipschitz constant of `det (1 + A)`, if the trace norm of `A` is at most `τ`. -/
noncomputable def lipschitzConst (τ : ℝ) : ℝ :=
  detConst (τ + τ) * Real.exp (τ + τ) + detBound τ * Real.exp τ

/-- The constant in the clustering of `det (1 + A + B)`, if all trace norms are at most `τ`. -/
noncomputable def clusterConst (τ : ℝ) : ℝ :=
  detConst (√(τ * τ + τ * τ) + √(2 * (τ * τ))) * 2 * Real.exp (τ + τ)

namespace TraceBound

variable (hA : TraceBound A τ)
include hA

theorem nonneg : 0 ≤ τ := (norm_nonneg _).trans hA.trace_le

theorem mono (h : τ ≤ ε) : TraceBound A ε :=
  ⟨hA.isTraceClass, hA.hsNorm_le.trans h, hA.trace_le.trans h⟩

theorem add (hB : TraceBound B ε) : TraceBound (A + B) (τ + ε) :=
  ⟨hA.isTraceClass.add hB.isTraceClass,
    (hA.isTraceClass.isHS.hsNorm_add_le hB.isTraceClass.isHS).trans
      (add_le_add hA.hsNorm_le hB.hsNorm_le),
    hA.isTraceClass.trace_add hB.isTraceClass ▸ norm_add_le_of_le hA.trace_le hB.trace_le⟩

theorem norm_exp_trace_le : ‖Complex.exp (trace A)‖ ≤ Real.exp τ :=
  (Complex.norm_exp_le_exp_norm _).trans (Real.exp_le_exp.2 hA.trace_le)

theorem norm_fredholmDet_le : ‖fredholmDet (1 + A)‖ ≤ detBound τ := by
  rw [fredholmDet_one_add]
  --> ⊢ ‖carlemanDet A * Complex.exp (trace A)‖ ≤ detBound τ
  refine norm_mul_le_of_le (hA.isTraceClass.isHS.norm_carlemanDet_le.trans ?_) hA.norm_exp_trace_le
  --> ⊢ Real.exp (hsNorm A ^ 2 / 2) ≤ Real.exp (τ ^ 2 / 2)
  gcongr
  --> ⊢ 0 ≤ hsNorm A
  exacts [hsNorm_nonneg A, hA.hsNorm_le]

/-- The determinant is locally Lipschitz in the trace norm. -/
theorem norm_fredholmDet_add_sub_le (hE : TraceBound E ε) (h : ε ≤ τ) :
    ‖fredholmDet (1 + (A + E)) - fredholmDet (1 + A)‖ ≤ lipschitzConst τ * ε := by
  have h₁ := hA.isTraceClass.isHS.norm_carlemanDet_sub_le (hA.add hE).isTraceClass.isHS
  --> h₁ : ‖carlemanDet A - carlemanDet (A + E)‖ ≤ detConst (hsNorm A + hsNorm (A - (A + E))) * hsNorm (A - (A + E))
  rw [sub_add_cancel_left, hsNorm_neg, norm_sub_rev] at h₁
  --> h₁ : ‖carlemanDet (A + E) - carlemanDet A‖ ≤ detConst (hsNorm A + hsNorm E) * hsNorm E
  replace h₁ := h₁.trans (mul_le_mul
    (detConst_mono (add_nonneg (hsNorm_nonneg _) (hsNorm_nonneg _))
      (add_le_add hA.hsNorm_le (hE.mono h).hsNorm_le))
    hE.hsNorm_le (hsNorm_nonneg _) (detConst_pos _).le)
  --> h₁ : ‖carlemanDet (A + E) - carlemanDet A‖ ≤ detConst (τ + τ) * ε
  have h₂ : ‖Complex.exp (trace E) - 1‖ ≤ ε * Real.exp τ := le_trans
    (by simpa using Complex.norm_exp_sub_sum_le_norm_mul_exp (trace E) 1)
    (mul_le_mul hE.trace_le (Real.exp_le_exp.2 (hE.mono h).trace_le) (Real.exp_nonneg _) hE.nonneg)
  refine ((norm_add_le_of_le (norm_mul_le_of_le h₁ (hA.add (hE.mono h)).norm_exp_trace_le)
    (norm_mul_le_of_le hA.norm_fredholmDet_le h₂)).trans_eq' (congrArg _ ?_)).trans_eq ?_
  --> ⊢ (carlemanDet (A + E) - carlemanDet A) * Complex.exp (trace (A + E)) + fredholmDet (1 + A) * (Complex.exp (trace E) - 1) = …
  · simp only [fredholmDet_one_add, hA.isTraceClass.trace_add hE.isTraceClass, Complex.exp_add]
    --> ⊢ … * (Complex.exp (trace A) * Complex.exp (trace E)) + carlemanDet A * Complex.exp (trace A) * (Complex.exp (trace E) - 1) = carlemanDet (A + E) * (Complex.exp (trace A) * Complex.exp (trace E)) - carlemanDet A * Complex.exp (trace A)
    ring
  --> ⊢ detConst (τ + τ) * ε * Real.exp (τ + τ) + detBound τ * (ε * Real.exp τ) = lipschitzConst τ * ε
  · rw [lipschitzConst]; /-> ⊢ … = (detConst (τ + τ) * Real.exp (τ + τ) + detBound τ * Real.exp τ) * ε -/ ring

/-- The determinant of two perturbations factorises, up to their overlap. -/
theorem norm_fredholmDet_sub_mul_le (hB : TraceBound B τ) (hF : TraceBound F τ)
    (hG : TraceBound G τ) (hFA : Dominates F A) (hGB : Dominates G B) :
    ‖fredholmDet (1 + (A + B)) - fredholmDet (1 + A) * fredholmDet (1 + B)‖ ≤
      clusterConst τ * (trace (F * G)).re := by
  have lim {F G : H →L[ℂ] H} (hF : TraceBound F τ) (hG : TraceBound G τ) :=
    (Complex.continuous_re.tendsto _).comp
      (hF.isTraceClass.isHS.tendsto_trace_mul hG.isTraceClass.isHS)
  --> lim : ∀ {F G : H →L[ℂ] H}, TraceBound F τ → TraceBound G τ → Tendsto (Complex.re ∘ fun s => (finiteSection s F * finiteSection s G).trace) atTop (𝓝 (trace (F * G)).re)
  have le {F G : H →L[ℂ] H} (hF : TraceBound F τ) (hG : TraceBound G τ) :
      (trace (F * G)).re ≤ τ * τ :=
    (Complex.re_le_norm _).trans
      ((hF.isTraceClass.isHS.norm_trace_mul_le hG.isTraceClass.isHS).trans
        (mul_le_mul hF.hsNorm_le hG.hsNorm_le (hsNorm_nonneg _) hF.nonneg))
  -- Pass to the limit in the inequality for finite sections.
  have h := le_of_tendsto_of_tendsto'
    ((hA.add hB).isTraceClass.isHS.tendsto_regDet.sub
      (hA.isTraceClass.isHS.tendsto_regDet.mul hB.isTraceClass.isHS.tendsto_regDet)).norm
    (((continuous_detConst.tendsto _).comp
      (((lim hF hF).add (lim hG hG)).sqrt.add ((lim hF hG).const_mul 2).sqrt)).mul
      ((lim hF hG).const_mul 2)) fun s => by
        --> s : Finset (BasisIndex H)  ⊢ (long)
        simp only [finiteSection_add, Function.comp_apply]
        --> ⊢ ‖regDet (finiteSection s A + finiteSection s B) - regDet (finiteSection s A) * regDet (finiteSection s B)‖ ≤ detConst (√((finiteSection s F * finiteSection s F).trace.re + (finiteSection s G * finiteSection s G).trace.re) + √(2 * (finiteSection s F * finiteSection s G).trace.re)) * (2 * (finiteSection s F * finiteSection s G).trace.re)
        exact norm_regDet_add_sub_mul_le (hFA.posSemidef s) (hGB.posSemidef s)
  --> h : ‖carlemanDet (A + B) - carlemanDet A * carlemanDet B‖ ≤ detConst (√((trace (F * F)).re + (trace (G * G)).re) + √(2 * (trace (F * G)).re)) * (2 * (trace (F * G)).re)
  have h₀ := nonneg_of_mul_nonneg_right ((norm_nonneg _).trans h) (detConst_pos _)
  --> h₀ : 0 ≤ 2 * (trace (F * G)).re
  replace h := h.trans (mul_le_mul_of_nonneg_right
    (detConst_mono (by positivity)
      (add_le_add (Real.sqrt_le_sqrt (add_le_add (le hF hF) (le hG hG)))
        (Real.sqrt_le_sqrt (mul_le_mul_of_nonneg_left (le hF hG) zero_le_two)))) h₀)
  -- The exponential of the trace factorises exactly.
  --> h : … ≤ detConst (√(τ * τ + τ * τ) + √(2 * (τ * τ))) * (2 * (trace (F * G)).re)
  refine ((norm_mul_le_of_le h (hA.add hB).norm_exp_trace_le).trans_eq' (congrArg _ ?_)).trans_eq ?_
  --> ⊢ (carlemanDet (A + B) - carlemanDet A * carlemanDet B) * Complex.exp (trace (A + B)) = …
  · simp only [fredholmDet_one_add, hA.isTraceClass.trace_add hB.isTraceClass, Complex.exp_add]
    --> ⊢ … * (Complex.exp (trace A) * Complex.exp (trace B)) = carlemanDet (A + B) * (Complex.exp (trace A) * Complex.exp (trace B)) - carlemanDet A * Complex.exp (trace A) * (carlemanDet B * Complex.exp (trace B))
    ring
  --> ⊢ detConst (√(τ * τ + τ * τ) + √(2 * (τ * τ))) * (2 * (trace (F * G)).re) * Real.exp (τ + τ) = clusterConst τ * (trace (F * G)).re
  · rw [clusterConst]; /-> ⊢ … = detConst (√(τ * τ + τ * τ) + √(2 * (τ * τ))) * 2 * Real.exp (τ + τ) * (trace (F * G)).re -/ ring

end TraceBound

variable {X : Type*} [MeasurableSpace X] {μ : Measure X} {e : X → H} {g u v : X → ℂ} {ρ L : ℝ}

/-! ### Moments of two kicks -/

/-- A positive operator that dominates the kick `u` and a particle that moves from `x` to `y`. -/
noncomputable def envelope (μ : Measure X) (e : X → H) (u : X → ℂ) (x y : X) : H →L[ℂ] H :=
  mixture μ e (fun z => ‖u z - 1‖) + (ketBra (e x) (e x) + ketBra (e y) (e y))

namespace IsFrame

variable (he : IsFrame e ρ)
include he

theorem traceBound_ketBra (x y : X) : TraceBound (ketBra (e y) (e x)) ρ :=
  ⟨isTraceClass_ketBra _ _,
    by rw [hsNorm_ketBra]; /-> ⊢ ‖e y‖ * ‖e x‖ ≤ ρ -/ linarith [he.norm_sq_le x, he.norm_sq_le y, sq_nonneg (‖e x‖ - ‖e y‖)],
    by rw [trace_ketBra]; /-> ⊢ ‖⟪e x, e y⟫‖ ≤ ρ -/ exact he.norm_inner_le x y⟩

/-- The mixture with the weight `|g|` dominates that with the weight `g`. -/
theorem dominates_mixture (hg : Integrable g μ) :
    Dominates (mixture μ e fun z => ‖g z‖) (mixture μ e g) := fun v w => by
  --> ⊢ 0 ≤ ⟪v, (mixture μ e fun z => ↑‖g z‖) v⟫ + ⟪v, (mixture μ e g) w⟫ + (⟪(mixture μ e g) w, v⟫ + ⟪w, (mixture μ e fun z => ↑‖g z‖) w⟫)
  have hn : Integrable (fun z => (‖g z‖ : ℂ)) μ := hg.norm.ofReal
  have hc : Integrable (fun z => conj (g z)) μ := Complex.conjCLE.integrable_comp_iff.2 hg
  have hi {g : X → ℂ} (hg : Integrable g μ) (v w : H) :
      Integrable (fun x => g x * (⟪e x, w⟫ * ⟪v, e x⟫)) μ := by
    simpa only [smul_apply, ketBra_apply, inner_smul_right] using
      ((he.integrable_smul_ketBra hg).apply_continuousLinearMap w).const_inner (𝕜 := ℂ) v
  rw [← inner_star_apply, he.star_mixture hg, he.inner_mixture hn, he.inner_mixture hn,
    he.inner_mixture hg, he.inner_mixture hc, ← integral_add (hi hn _ _) (hi hg _ _),
    ← integral_add (hi hc _ _) (hi hn _ _),
    ← integral_add ((hi hn _ _).fun_add (hi hg _ _)) ((hi hc _ _).fun_add (hi hn _ _))]
  --> ⊢ 0 ≤ ∫ (a : X), ↑‖g a‖ * (⟪e a, v⟫ * ⟪v, e a⟫) + g a * (⟪e a, w⟫ * ⟪v, e a⟫) + ((starRingEnd ℂ) (g a) * (⟪e a, v⟫ * ⟪w, e a⟫) + ↑‖g a‖ * (⟪e a, w⟫ * ⟪w, e a⟫)) ∂μ
  refine integral_nonneg fun x => ?_
  -- With the phase `c` of `g x`, the integrand is `|g x|` times a square.
  --> x : X
  --> ⊢ 0 x ≤ ↑‖g x‖ * (⟪e x, v⟫ * ⟪v, e x⟫) + g x * (⟪e x, w⟫ * ⟪v, e x⟫) + ((starRingEnd ℂ) (g x) * (⟪e x, v⟫ * ⟪w, e x⟫) + ↑‖g x‖ * (⟪e x, w⟫ * ⟪w, e x⟫))
  obtain ⟨c, hc, hgc⟩ := Complex.exists_norm_mul_eq_self (g x)
  --> c : ℂ;  hc : ‖c‖ = 1;  hgc : c * ↑‖g x‖ = g x
  have h₁ : conj c * c = 1 := by simp [Complex.conj_mul', hc]
  refine (mul_nonneg (Complex.zero_le_real.2 (norm_nonneg (g x)))
    (star_mul_self_nonneg (⟪e x, v⟫ + c * ⟪e x, w⟫))).trans_eq ?_
  --> ⊢ ↑‖g x‖ * (star (⟪e x, v⟫ + c * ⟪e x, w⟫) * (⟪e x, v⟫ + c * ⟪e x, w⟫)) = …
  generalize ‖g x‖ = t at hgc ⊢
  --> t : ℝ;  hgc : c * ↑t = g x
  --> ⊢ ↑t * … = ↑t * (⟪e x, v⟫ * ⟪v, e x⟫) + g x * (⟪e x, w⟫ * ⟪v, e x⟫) + (… + ↑t * (⟪e x, w⟫ * ⟪w, e x⟫))
  simp only [← hgc, Complex.star_def, map_add, map_mul, inner_conj_symm, Complex.conj_ofReal]
  --> ⊢ ↑t * ((⟪v, e x⟫ + (starRingEnd ℂ) c * ⟪w, e x⟫) * (⟪e x, v⟫ + c * ⟪e x, w⟫)) = ↑t * (⟪e x, v⟫ * ⟪v, e x⟫) + c * ↑t * (⟪e x, w⟫ * ⟪v, e x⟫) + ((starRingEnd ℂ) c * ↑t * (⟪e x, v⟫ * ⟪w, e x⟫) + ↑t * (⟪e x, w⟫ * ⟪w, e x⟫))
  linear_combination t * ⟪e x, w⟫ * ⟪w, e x⟫ * h₁

theorem dominates_envelope (hu : Integrable (u · - 1) μ) (x y : X) :
    Dominates (envelope μ e u x y) (mixture μ e (u · - 1) + ketBra (e y) (e x)) :=
  (he.dominates_mixture hu).add (dominates_ketBra _ _)

variable [SecondCountableTopology H] (hρ : 0 ≤ ρ)
include hρ

/-- The `L¹` norm of the weight controls the trace norm of a mixture. -/
theorem traceBound_mixture (hg : Integrable g μ) (hL : ∫ z, ‖g z‖ ∂μ ≤ L) :
    TraceBound (mixture μ e g) (L * ρ) := by
  refine .mono ⟨he.isTraceClass_mixture hg, he.hsNorm_mixture_le hg, ?_⟩
    (mul_le_mul_of_nonneg_right hL hρ)
  --> ⊢ ‖trace (mixture μ e g)‖ ≤ (∫ (x : X), ‖g x‖ ∂μ) * ρ
  rw [he.trace_mixture hg, ← integral_mul_const]
  --> ⊢ ‖∫ (x : X), g x * ⟪e x, e x⟫ ∂μ‖ ≤ ∫ (a : X), ‖g a‖ * ρ ∂μ
  exact norm_integral_le_of_norm_le (hg.norm.mul_const ρ)
    (.of_forall fun z => norm_mul_le_of_le le_rfl (he.norm_inner_le z z))

variable (hu : Integrable (u · - 1) μ) (huL : ∫ z, ‖u z - 1‖ ∂μ ≤ L)
include hu huL

/-- The trace norm of the envelope does not grow with the volume. -/
theorem traceBound_envelope (x y : X) : TraceBound (envelope μ e u x y) (L * ρ + (ρ + ρ)) :=
  (he.traceBound_mixture (g := fun z => ‖u z - 1‖) hρ hu.norm.ofReal
    (by simpa only [Complex.norm_real, norm_norm])).add
    ((he.traceBound_ketBra x x).add (he.traceBound_ketBra y y))

/-- A bound on the moments that does not depend on the number of particles. -/
theorem norm_frameMoment_le {k : ℕ} (x y : Fin k → X) :
    ‖frameMoment μ e u x y‖ ≤ 2 ^ k * detBound (L * ρ + k * ρ) := by
  have h := he.traceBound_mixture hρ hu huL
  --> h : TraceBound (mixture μ e fun x => u x - 1) (L * ρ)
  rw [frameMoment]
  --> ⊢ ‖minorDet (1 + mixture μ e fun x => u x - 1) (fun j => e (x j)) fun j => e (y j)‖ ≤ 2 ^ k * detBound (L * ρ + ↑k * ρ)
  generalize mixture μ e _ = A, L * ρ = τ at h
  --> A : H →L[ℂ] H;  τ : ℝ;  h : TraceBound A τ
  --> ⊢ ‖minorDet (1 + A) (fun j => e (x j)) fun j => e (y j)‖ ≤ 2 ^ k * detBound (τ + ↑k * ρ)
  induction k generalizing A τ with
  --> x y : Fin 0 → X
  --> ⊢ ‖minorDet (1 + A) (fun j => e (x j)) fun j => e (y j)‖ ≤ 2 ^ 0 * detBound (τ + ↑0 * ρ)
  | zero => simpa [minorDet] using h.norm_fredholmDet_le
  | succ k ih =>
    --> ih : ∀ (x y : Fin k → X) (A : H →L[ℂ] H) (τ : ℝ), TraceBound A τ → ‖minorDet (1 + A) (fun j => e (x j)) fun j => e (y j)‖ ≤ 2 ^ k * detBound (τ + ↑k * ρ)
    --> x y : Fin (k + 1) → X
    --> ⊢ ‖minorDet (1 + A) (fun j => e (x j)) fun j => e (y j)‖ ≤ 2 ^ (k + 1) * detBound (τ + ↑(k + 1) * ρ)
    rw [minorDet, add_assoc, Nat.cast_succ, add_one_mul, add_comm _ ρ, ← add_assoc τ]
    --> ⊢ ‖(minorDet (1 + (A + ketBra (e (y 0)) (e (x 0)))) (fun j => e (x j.succ)) fun j => e (y j.succ)) - minorDet (1 + A) (fun j => e (x j.succ)) fun j => e (y j.succ)‖ ≤ 2 ^ (k + 1) * detBound (τ + ρ + ↑k * ρ)
    exact (norm_sub_le_of_le (ih _ _ _ _ (h.add (he.traceBound_ketBra _ _)))
      (ih _ _ _ _ (h.mono (le_add_of_nonneg_right hρ)))).trans_eq (by ring)

/-- **Clustering.** The two-body moment of `u v` is the product of the one-body moments of `u` and
`v`, up to the overlap of the two kicks, and the trace of the product of their envelopes. -/
theorem norm_frameMoment_sub_mul_le (hv : Integrable (v · - 1) μ) (hvL : ∫ z, ‖v z - 1‖ ∂μ ≤ L)
    (hv₁ : ∀ z, ‖v z‖ ≤ 1) (x y x' y' : X) (hτ : τ = L * ρ + (ρ + ρ)) :
    ‖frameMoment μ e (fun z => u z * v z) ![x, x'] ![y, y'] -
        frameMoment μ e u ![x] ![y] * frameMoment μ e v ![x'] ![y']‖ ≤
      4 * (lipschitzConst (τ + τ) * ((∫ z, ‖u z - 1‖ * ‖v z - 1‖ ∂μ) * ρ) +
        clusterConst τ * (trace (envelope μ e u x y * envelope μ e v x' y')).re) := by
  have hv₂ (z) := norm_sub_le_of_le (hv₁ z) norm_one.le
  --> hv₂ : ∀ (z : X), ‖v z - 1‖ ≤ 1 + 1
  have huv := hu.mul_bdd hv.1 (.of_forall hv₂)
  --> huv : Integrable (fun x => (u x - 1) * (v x - 1)) μ
  have hE := he.traceBound_mixture hρ huv le_rfl
  --> hE : TraceBound (mixture μ e fun x => (u x - 1) * (v x - 1)) ((∫ (z : X), ‖(u z - 1) * (v z - 1)‖ ∂μ) * ρ)
  have hle := integral_mono huv.norm (hu.norm.mul_const _) fun z => norm_mul_le_of_le le_rfl (hv₂ z)
  --> hle : ∫ (x : X), ‖(u x - 1) * (v x - 1)‖ ∂μ ≤ ∫ (x : X), ‖u x - 1‖ * (1 + 1) ∂μ
  simp only [norm_mul, integral_mul_const] at hE hle
  -- Each kick is dominated by its envelope, both with and without the removed particle.
  --> hE : TraceBound (mixture μ e fun x => (u x - 1) * (v x - 1)) ((∫ (z : X), ‖u z - 1‖ * ‖v z - 1‖ ∂μ) * ρ)
  --> hle : ∫ (x : X), ‖u x - 1‖ * ‖v x - 1‖ ∂μ ≤ (∫ (a : X), ‖u a - 1‖ ∂μ) * (1 + 1)
  have parts {u : X → ℂ} (hu : Integrable (u · - 1) μ) (hL : ∫ z, ‖u z - 1‖ ∂μ ≤ L) (x y) :
      let P (A) := TraceBound A τ ∧ Dominates (envelope μ e u x y) A
      P (mixture μ e (u · - 1)) ∧ P (mixture μ e (u · - 1) + ketBra (e y) (e x)) :=
    have h := he.traceBound_mixture hρ hu hL
    ⟨⟨h.mono (by linarith), by
        --> hu✝ : Integrable (fun x => u✝ x - 1) μ;  huL : ∫ (z : X), ‖u✝ z - 1‖ ∂μ ≤ L
        --> huv : Integrable (fun x => (u✝ x - 1) * (v x - 1)) μ
        --> hE : TraceBound (mixture μ e fun x => (u✝ x - 1) * (v x - 1)) ((∫ (z : X), ‖u✝ z - 1‖ * ‖v z - 1‖ ∂μ) * ρ)
        --> hle : ∫ (x : X), ‖u✝ x - 1‖ * ‖v x - 1‖ ∂μ ≤ (∫ (a : X), ‖u✝ a - 1‖ ∂μ) * (1 + 1)
        --> hL : ∫ (z : X), ‖u z - 1‖ ∂μ ≤ L;  h : TraceBound (mixture μ e fun x => u x - 1) (L * ρ)
        --> ⊢ Dominates (envelope μ e u x y) (mixture μ e fun x => u x - 1)
        simpa only [add_zero, envelope] using
          (he.dominates_mixture hu).add (dominates_ketBra (e x) (e y)).zero⟩,
      (h.add (he.traceBound_ketBra x y)).mono (by linarith), he.dominates_envelope hu x y⟩
  have key {A B} (hA : TraceBound A τ ∧ Dominates (envelope μ e u x y) A)
      (hB : TraceBound B τ ∧ Dominates (envelope μ e v x' y') B) :=
    norm_add_le_of_le ((hA.1.add hB.1).norm_fredholmDet_add_sub_le hE
        (by linarith [mul_le_mul_of_nonneg_right hle hρ, mul_le_mul_of_nonneg_right huL hρ]))
      (hA.1.norm_fredholmDet_sub_mul_le hB.1 (hτ ▸ he.traceBound_envelope hρ hu huL x y)
        (hτ ▸ he.traceBound_envelope hρ hv hvL x' y') hA.2 hB.2)
  -- The moment is a second difference of four determinants, each of which nearly factorises.
  obtain ⟨a₀, a₁⟩ := parts hu huL x y
  --> a₀ : TraceBound (mixture μ e fun x => u x - 1) τ ∧ Dominates (envelope μ e u x y) (mixture μ e fun x => u x - 1)
  --> a₁ : TraceBound ((mixture μ e fun x => u x - 1) + ketBra (e y) (e x)) τ ∧ Dominates (envelope μ e u x y) ((mixture μ e fun x => u x - 1) + ketBra (e y) (e x))
  obtain ⟨b₀, b₁⟩ := parts hv hvL x' y'
  --> b₀ : TraceBound (mixture μ e fun x => v x - 1) τ ∧ Dominates (envelope μ e v x' y') (mixture μ e fun x => v x - 1)
  --> b₁ : TraceBound ((mixture μ e fun x => v x - 1) + ketBra (e y') (e x')) τ ∧ Dominates (envelope μ e v x' y') ((mixture μ e fun x => v x - 1) + ketBra (e y') (e x'))
  refine ((norm_sub_le_of_le (norm_sub_le_of_le (key a₁ b₁) (key a₁ b₀))
    (norm_sub_le_of_le (key a₀ b₁) (key a₀ b₀))).trans_eq' (congrArg _ ?_)).trans_eq (by ring)
  have hsplit (z) : u z * v z - 1 = u z - 1 + (v z - 1) + (u z - 1) * (v z - 1) := by ring
  simp only [frameMoment, minorDet, hsplit, he.mixture_add (hu.fun_add hv) huv,
    he.mixture_add hu hv, Matrix.cons_val_zero, Matrix.cons_val_succ, ← add_assoc,
    add_right_comm _ (ketBra _ _) (mixture _ _ _)]
  ring

end IsFrame

end Jellium.Math

end Jellium.Math.Operator.Cluster

section Jellium.Math.Operator.TraceNorm

/-!
# Determinants and the trace norm

The modulus of a determinant is the product of the diagonal entries between two suitable
orthonormal bases, and each factor `t` is at most `exp (t - 1)`. So a perturbation of trace norm `a`
costs only a factor `exp a`, however large the operator that it perturbs.

We need this for the kicks of complex dipoles, which are not unitary and need not be invertible on
the sea.

## Main statements

* `Dominate.detLe` proves a bound `DetLe T Λ`, which says `|det (T + A)| ≤ exp (Λ + ‖A‖₁)`.
* `IsEntireOp.differentiable_det` and `DetLe.norm_sub_le`: the determinant is entire and locally
  Lipschitz.
-/

open MeasureTheory Filter Topology Finset Real
open scoped Shortcuts ComplexInnerProductSpace

namespace Jellium.Math

variable {H : Type*} [NormedAddCommGroup H] [InnerProductSpace ℂ H]

/-- By Gram-Schmidt, every matrix is triangular between two suitable orthonormal bases. -/
theorem exists_norm_det_eq_prod [FiniteDimensional ℂ H] (f : H →ₗ[ℂ] H) :
    ∃ (n : ℕ) (v w : OrthonormalBasis (Fin n) ℂ H), ‖f.det‖ = ∏ i, ‖⟪v i, f (w i)⟫‖ := by
  let w := stdOrthonormalBasis ℂ H
  have := congrArg norm
    (InnerProductSpace.gramSchmidtOrthonormalBasis_det (𝕜 := ℂ) (Fintype.card_fin _).symm (f ∘ w))
  --> this : ‖(InnerProductSpace.gramSchmidtOrthonormalBasis ⋯ (⇑f ∘ ⇑w)).toBasis.det (⇑f ∘ ⇑w)‖ = ‖∏ i, ⟪(InnerProductSpace.gramSchmidtOrthonormalBasis ⋯ (⇑f ∘ ⇑w)) i, (⇑f ∘ ⇑w) i⟫‖
  rw [Module.Basis.det_comp, norm_mul, OrthonormalBasis.det_to_matrix_orthonormalBasis, mul_one,
    norm_prod] at this
  --> this : ‖LinearMap.det f‖ = ∏ b, ‖⟪(InnerProductSpace.gramSchmidtOrthonormalBasis ⋯ (⇑f ∘ ⇑w)) b, (⇑f ∘ ⇑w) b⟫‖
  exact ⟨_, _, w, this⟩

/-- The trace norm of an operator of rank one, by Bessel's inequality. -/
theorem sum_norm_inner_mul_le {n : ℕ} {v w : Fin n → H} (hv : Orthonormal ℂ v)
    (hw : Orthonormal ℂ w) (x y : H) : ∑ i, ‖⟪y, w i⟫ * ⟪v i, x⟫‖ ≤ ‖y‖ * ‖x‖ := by
  simp only [norm_mul, norm_inner_symm y]
  --> ⊢ ∑ x_1, ‖⟪w x_1, y⟫‖ * ‖⟪v x_1, x⟫‖ ≤ ‖y‖ * ‖x‖
  exact (sum_mul_le_sqrt_mul_sqrt _ _ _).trans
    (mul_le_mul (sqrt_le_iff.2 ⟨norm_nonneg _, hw.sum_inner_products_le y⟩)
      (sqrt_le_iff.2 ⟨norm_nonneg _, hv.sum_inner_products_le x⟩) (sqrt_nonneg _) (norm_nonneg _))

/-- The forms of `1 + G` and `1 + G'` dominate `T` from the left and from the right. -/
def Dominate (G G' T : H →L[ℂ] H) : Prop :=
  ∀ v w, 2 * ‖⟪v, T w⟫‖ ≤ ‖v‖ ^ 2 + ⟪v, G v⟫.re + (‖w‖ ^ 2 + ⟪w, G' w⟫.re)

variable [CompleteSpace H] {A B G G' T : H →L[ℂ] H} {a b Λ : ℝ}
  {E : Type*} [NormedAddCommGroup E] [NormedSpace ℂ E]

/-- The trace norm of `A` is at most `a`. -/
def TraceLe (A : H →L[ℂ] H) (a : ℝ) : Prop :=
  IsTraceClass A ∧
  ∀ n (v w : Fin n → H), Orthonormal ℂ v → Orthonormal ℂ w → ∑ i, ‖⟪v i, A (w i)⟫‖ ≤ a

/-- The determinant of `T` is at most `exp Λ`, and stays so under perturbations. -/
def DetLe (T : H →L[ℂ] H) (Λ : ℝ) : Prop :=
  HasDet T ∧ ∀ A a, TraceLe A a → ‖fredholmDet (T + A)‖ ≤ exp (Λ + a)

/-- An entire family of operators of trace class. -/
def IsEntireOp (A : E → H →L[ℂ] H) : Prop :=
  (∀ v w, Differentiable ℂ fun x => ⟪v, A x w⟫) ∧
  ∃ C : E → ℝ, Continuous C ∧ ∀ x, TraceLe (A x) (C x)

theorem traceLe_zero : TraceLe (0 : H →L[ℂ] H) 0 := ⟨.zero, by simp⟩

theorem traceLe_ketBra (x y : H) : TraceLe (ketBra x y) (‖y‖ * ‖x‖) :=
  ⟨isTraceClass_ketBra x y, fun _ _ _ hv hw => by
    --> ⊢ ∑ i, ‖⟪x✝¹ i, (ketBra x y) (x✝ i)⟫‖ ≤ ‖y‖ * ‖x‖
    simpa only [ketBra_apply, inner_smul_right] using sum_norm_inner_mul_le hv hw x y⟩

namespace TraceLe

variable (hA : TraceLe A a)
include hA

theorem nonneg : 0 ≤ a := hA.2 0 ![] ![] (.of_isEmpty _) (.of_isEmpty _)

theorem mono (h : a ≤ b) : TraceLe A b := ⟨hA.1, fun n v w hv hw => (hA.2 n v w hv hw).trans h⟩

theorem add (hB : TraceLe B b) : TraceLe (A + B) (a + b) :=
  ⟨hA.1.add hB.1, fun n v w hv hw => by
    --> ⊢ ∑ i, ‖⟪v i, (A + B) (w i)⟫‖ ≤ a + b
    refine le_trans ?_ (sum_add_distrib.trans_le (add_le_add (hA.2 n v w hv hw) (hB.2 n v w hv hw)))
    --> ⊢ ∑ i, ‖⟪v i, (A + B) (w i)⟫‖ ≤ ∑ x, (‖⟪v x, A (w x)⟫‖ + ‖⟪v x, B (w x)⟫‖)
    exact sum_le_sum fun i _ => (congrArg norm (inner_add_right _ _ _)).trans_le (norm_add_le _ _)⟩

theorem smul (c : ℂ) : TraceLe (c • A) (‖c‖ * a) :=
  ⟨hA.1.smul c, fun n v w hv hw => by
    --> ⊢ ∑ i, ‖⟪v i, (c • A) (w i)⟫‖ ≤ ‖c‖ * a
    simpa only [smul_apply, inner_smul_right, norm_mul, mul_sum] using
      mul_le_mul_of_nonneg_left (hA.2 n v w hv hw) (norm_nonneg c)⟩

/-- The traces of the dominating forms bound the determinants of the finite sections. -/
theorem norm_det_le (s : Finset (BasisIndex H)) (h : Dominate G G' T) :
    ‖(finiteSection s (T + A)).det‖ ≤
      exp (((finiteSection s G).trace + (finiteSection s G').trace).re / 2 + a) := by
  classical
  obtain ⟨V, _, e, he⟩ :
      ∃ (V : Submodule ℂ H) (_ : FiniteDimensional ℂ V) (e : OrthonormalBasis s ℂ V), ∀ i,
        (e i).1 = fixedBasis i.1 :=
    ⟨_, inferInstance, _, OrthonormalBasis.span_apply fixedBasis.orthonormal s⟩
  --> V : Submodule ℂ H;  w✝ : FiniteDimensional ℂ ↥V;  e : OrthonormalBasis ↥s ℂ ↥V
  --> he : ∀ (i : ↥s), ↑(e i) = fixedBasis ↑i
  have key (B : H →L[ℂ] H) : ∃ f : V →ₗ[ℂ] V,
      (∀ v w : V, ⟪v, f w⟫ = ⟪v.1, B w⟫) ∧ finiteSection s B = f.toMatrix e.toBasis e.toBasis := by
    have this (v w : V) := V.inner_orthogonalProjectionOnto_eq_of_mem_left v (B w)
    --> this : ∀ (v w : ↥V), ⟪v, V.orthogonalProjectionOnto (B ↑w)⟫ = ⟪↑v, B ↑w⟫
    refine ⟨(V.orthogonalProjectionOnto ∘L B ∘L V.subtypeL).1, this, Matrix.ext fun i j => ?_⟩
    --> i j : ↥s  ⊢ finiteSection s B i j = … (↑(V.orthogonalProjectionOnto ∘SL B ∘SL V.subtypeL)) i j
    rw [LinearMap.toMatrix_apply, e.coe_toBasis_repr_apply, e.repr_apply_apply, finiteSection,
      Matrix.of_apply, ← he, ← he]
    --> ⊢ ⟪↑(e i), B ↑(e j)⟫ = ⟪e i, ↑(V.orthogonalProjectionOnto ∘SL B ∘SL V.subtypeL) (e.toBasis j)⟫
    exact (this _ _).symm
  obtain ⟨f, hf, ef⟩ := key (T + A)
  -- Between singular vectors, the modulus of the determinant is a product of matrix elements.
  --> f : ↥V →ₗ[ℂ] ↥V;  hf : ∀ (v w : ↥V), ⟪v, f w⟫ = ⟪↑v, (T + A) ↑w⟫
  --> ef : finiteSection s (T + A) = (LinearMap.toMatrix e.toBasis e.toBasis) f
  obtain ⟨n, v, w, hdet⟩ := exists_norm_det_eq_prod f
  --> n : ℕ;  v w : OrthonormalBasis (Fin n) ℂ ↥V;  hdet : ‖LinearMap.det f‖ = ∏ i, ‖⟪v i, f (w i)⟫‖
  have ho (v : OrthonormalBasis (Fin n) ℂ V) : Orthonormal ℂ fun i => (v i).1 := v.orthonormal
  have ht (G : H →L[ℂ] H) (v : OrthonormalBasis (Fin n) ℂ V) :
      (finiteSection s G).trace.re = ∑ i, ⟪(v i).1, G (v i)⟫.re := by
    obtain ⟨g, hg, eg⟩ := key G
    --> g : ↥V →ₗ[ℂ] ↥V;  hg : ∀ (v w : ↥V), ⟪v, g w⟫ = ⟪↑v, G ↑w⟫
    --> eg : finiteSection s G = (LinearMap.toMatrix e.toBasis e.toBasis) g
    simp only [eg, ← g.trace_eq_matrix_trace, g.trace_eq_sum_inner v, hg, Complex.re_sum]
  rw [ef, f.det_toMatrix, hdet]
  -- Now `1 + x ≤ exp x` turns that product into traces.
  --> ⊢ ∏ i, ‖⟪v i, f (w i)⟫‖ ≤ rexp (((finiteSection s G).trace + (finiteSection s G').trace).re / 2 + a)
  refine (prod_le_prod₀ (fun _ _ => norm_nonneg _) fun i _ =>
    le_trans ?_ (add_one_le_exp
      ((⟪(v i).1, G (v i)⟫.re + ⟪(w i).1, G' (w i)⟫.re) / 2 + ‖⟪(v i).1, A (w i)⟫‖))).trans ?_
  --> i : Fin n;  x✝ : i ∈ univ
  --> ⊢ ‖⟪v i, f (w i)⟫‖ ≤ (⟪↑(v i), G ↑(v i)⟫.re + ⟪↑(w i), G' ↑(w i)⟫.re) / 2 + ‖⟪↑(v i), A ↑(w i)⟫‖ + 1
  · have := h (v i) (w i)
    --> this : 2 * ‖⟪↑(v i), T ↑(w i)⟫‖ ≤ ‖↑(v i)‖ ^ 2 + ⟪↑(v i), G ↑(v i)⟫.re + (‖↑(w i)‖ ^ 2 + ⟪↑(w i), G' ↑(w i)⟫.re)
    rw [(ho v).1, (ho w).1] at this
    --> this : 2 * ‖⟪↑(v i), T ↑(w i)⟫‖ ≤ 1 ^ 2 + ⟪↑(v i), G ↑(v i)⟫.re + (1 ^ 2 + ⟪↑(w i), G' ↑(w i)⟫.re)
    rw [hf, add_apply, inner_add_right]
    --> ⊢ ‖⟪↑(v i), T ↑(w i)⟫ + ⟪↑(v i), A ↑(w i)⟫‖ ≤ …
    exact (norm_add_le _ _).trans (by linarith)
  --> ⊢ ∏ i, rexp ((⟪↑(v i), G ↑(v i)⟫.re + ⟪↑(w i), G' ↑(w i)⟫.re) / 2 + ‖⟪↑(v i), A ↑(w i)⟫‖) ≤ …
  · rw [← exp_sum, exp_le_exp, sum_add_distrib, ← sum_div, sum_add_distrib, ← ht, ← ht,
      Complex.add_re]
    --> ⊢ ((finiteSection s G).trace.re + (finiteSection s G').trace.re) / 2 + ∑ x, ‖⟪↑(v x), A ↑(w x)⟫‖ ≤ ((finiteSection s G).trace.re + (finiteSection s G').trace.re) / 2 + a
    linarith [hA.2 n _ _ (ho v) (ho w)]

end TraceLe

omit [CompleteSpace H] in
theorem two_mul_norm_inner_le (v w : H) : 2 * ‖⟪v, w⟫‖ ≤ ‖v‖ ^ 2 + ‖w‖ ^ 2 := by
  linarith [norm_inner_le_norm (𝕜 := ℂ) v w, two_mul_le_add_sq ‖v‖ ‖w‖]

/-- The Cauchy-Schwarz inequality for determinants, with `det (1 + G) ≤ exp (tr G)`. -/
theorem Dominate.detLe (h : Dominate G G' T) (hT : HasDet T) (hG : IsTraceClass G)
    (hG' : IsTraceClass G') : DetLe T (((trace G).re + (trace G').re) / 2) :=
  ⟨hT, fun _ a hA => le_of_tendsto_of_tendsto' (hT.add hA.1).tendsto_det.norm
    ((((Complex.continuous_re.tendsto _).comp (hG.tendsto_trace.add hG'.tendsto_trace)).div_const
      2).add_const a).rexp
    fun s => hA.norm_det_le s h⟩

namespace IsEntireOp

variable {A B : E → H →L[ℂ] H}

theorem const (h : TraceLe T a) : IsEntireOp fun _ : E => T :=
  ⟨fun _ _ => differentiable_const _, _, continuous_const, fun _ => h⟩

theorem add : IsEntireOp A → IsEntireOp B → IsEntireOp fun x => A x + B x :=
  fun ⟨hA, _, hC, h⟩ ⟨hB, _, hD, h'⟩ =>
    ⟨fun v w => by simpa only [add_apply, inner_add_right] using (hA v w).fun_add (hB v w),
      _, hC.add hD, fun x => (h x).add (h' x)⟩

theorem smul {f : E → ℂ} : IsEntireOp A → Differentiable ℂ f → IsEntireOp fun x => f x • A x :=
  fun ⟨hA, _, hC, h⟩ hf =>
    ⟨fun v w => by simpa only [smul_apply, inner_smul_right] using hf.fun_mul (hA v w),
      _, hf.continuous.norm.mul hC, fun x => (h x).smul _⟩

/-- **The Fredholm determinant is entire.** -/
theorem differentiable_det [FiniteDimensional ℂ E] [SecondCountableTopology H] (hA : IsEntireOp A) :
    Differentiable ℂ fun x => fredholmDet (1 + A x) := by
  obtain ⟨hA, C, hC, h⟩ := hA
  --> hA : ∀ (v w : H), Differentiable ℂ fun x => ⟪v, (A x) w⟫;  C : E → ℝ
  --> hC : Continuous[PseudoMetricSpace.toUniformSpace.toTopologicalSpace, _] C
  --> h : ∀ (x : E), TraceLe (A x) (C x)
  obtain ⟨s, hs⟩ := (atTop : Filter (Finset (BasisIndex H))).exists_seq_tendsto
  --> s : ℕ → Finset (BasisIndex H);  hs : Tendsto s atTop atTop
  refine differentiable_of_limit (F := fun n x => (finiteSection (s n) (1 + A x)).det) hC.rexp
    (fun x n => ((h x).norm_det_le (G := 0) (G' := 0) _ fun v w => by
      --> x : E;  n : ℕ;  v w : H  ⊢ 2 * ‖⟪v, 1 w⟫‖ ≤ ‖v‖ ^ 2 + ⟪v, 0 v⟫.re + (‖w‖ ^ 2 + ⟪w, 0 w⟫.re)
      simpa using two_mul_norm_inner_le v w).trans_eq (by simp [finiteSection, Matrix.trace]))
    (fun x => (HasDet.one.add (h x).1).tendsto_det.comp hs) fun n => ?_
  --> n : ℕ  ⊢ Differentiable ℂ fun x => (finiteSection (s n) (1 + A x)).det
  simp only [Matrix.det_apply', finiteSection_add]
  --> ⊢ Differentiable ℂ fun x => ∑ σ, ↑↑(Equiv.Perm.sign σ) * ∏ i, (finiteSection (s n) 1 + finiteSection (s n) (A x)) (σ i) i
  exact .fun_sum fun _ _ => .const_mul (fun x =>
    (HasFDerivAt.finsetProd fun _ _ => ((hA _ _ x).const_add _).hasFDerivAt).differentiableAt) _

end IsEntireOp

namespace DetLe

variable (hT : DetLe T Λ)
include hT

theorem mono (h : Λ ≤ b) : DetLe T b :=
  ⟨hT.1, fun A a hA => (hT.2 A a hA).trans (exp_le_exp.2 (add_le_add h le_rfl))⟩

theorem add (hA : TraceLe A a) : DetLe (T + A) (Λ + a) :=
  ⟨hT.1.add hA.1, fun _ _ hB => by rw [add_assoc, add_assoc]; /-> ⊢ ‖fredholmDet (T + (A + x✝¹))‖ ≤ rexp (Λ + (a + x✝)) -/ exact hT.2 _ _ (hA.add hB)⟩

theorem norm_le : ‖fredholmDet T‖ ≤ exp Λ := by simpa only [add_zero] using hT.2 _ _ traceLe_zero

/-- The determinant is Lipschitz in the trace norm. -/
theorem norm_sub_le [SecondCountableTopology H] (hB : TraceLe B b) (h : T = 1 + B)
    (hA : TraceLe A a) (h' : ‖fredholmDet (T + A)‖ ≤ exp Λ) :
    ‖fredholmDet (T + A) - fredholmDet T‖ ≤ 4 * exp Λ * a := by
  obtain ha | ha := le_or_gt 1 a
  --> ha : 1 ≤ a
  · exact (norm_sub_le_of_le h' hT.norm_le).trans (by nlinarith [exp_pos Λ])
  -- Apply the Schwarz lemma to `det (T + z A)`, on the disc of radius `1 / a`.
  --> ha : a < 1
  have hd := ((IsEntireOp.const hB).add
    ((IsEntireOp.const hA).smul differentiable_fun_id)).differentiable_det
  --> hd : Differentiable ℂ fun x => fredholmDet (1 + (B + x • A))
  simp only [← add_assoc, ← h] at hd
  --> hd : Differentiable ℂ fun x => fredholmDet (T + x • A)
  have := norm_sub_le_of_disc (M := 4 * exp Λ) hd hA.nonneg ha
  --> this : (∀ (z : ℂ), ‖z‖ * a ≤ 1 → ‖fredholmDet (T + z • A) - fredholmDet (T + 0 • A)‖ ≤ 4 * rexp Λ) → ‖fredholmDet (T + 1 • A) - fredholmDet (T + 0 • A)‖ ≤ 4 * rexp Λ * a
  rw [one_smul, zero_smul, add_zero] at this
  --> this : (∀ (z : ℂ), ‖z‖ * a ≤ 1 → ‖fredholmDet (T + z • A) - fredholmDet T‖ ≤ 4 * rexp Λ) → ‖fredholmDet (T + A) - fredholmDet T‖ ≤ 4 * rexp Λ * a
  refine this fun z hz => (norm_sub_le_of_le (hT.2 _ _ ((hA.smul z).mono hz)) hT.norm_le).trans ?_
  --> z : ℂ;  hz : ‖z‖ * a ≤ 1  ⊢ rexp (Λ + 1) + rexp Λ ≤ 4 * rexp Λ
  linarith [exp_add Λ 1, mul_lt_mul_of_pos_left exp_one_lt_three (exp_pos Λ)]

end DetLe

end Jellium.Math

end Jellium.Math.Operator.TraceNorm

section Jellium.Math.Operator.Orthogonal

/-!
# Determinants on orthogonal subspaces

Fredholm minors factorise over orthogonal subspaces. So the Fermi seas of two spins are independent.

We describe them by two frames `e` and `f`. `minorDet_parallel` is the case in which all removed
electrons have the same spin, and `minorDet_antiparallel` that of two opposite spins.
-/

open MeasureTheory
open scoped Shortcuts ComplexInnerProductSpace

namespace Jellium.Math

variable {H : Type*} [NormedAddCommGroup H] [InnerProductSpace ℂ H] [CompleteSpace H] {k : ℕ}

/-- If `B` annihilates the range of `A` and the columns of the border, its determinant factors out
of the minor. -/
theorem minorDet_one_add_add {A B : H →L[ℂ] H} (hA : IsTraceClass A) (hB : IsTraceClass B)
    (h : ∀ w, B (A w) = 0) (a : Fin k → H) {b : Fin k → H} (hb : ∀ j, B (b j) = 0) :
    minorDet (1 + (A + B)) a b = minorDet (1 + A) a b * fredholmDet (1 + B) := by
  rw [mul_comm, ← (HasDet.one.add hA).minorDet_mul a b (HasDet.one.add hB), one_add_mul,
    mul_one_add, show B * A = 0 from ContinuousLinearMap.ext h]
  --> ⊢ minorDet (1 + (A + B)) a b = minorDet (1 + A + (B + 0)) a fun j => (1 + B) (b j)
  simp only [add_apply, one_apply_eq_self, hb, add_zero, add_assoc]

variable {X : Type*} [MeasurableSpace X] {μ : Measure X} {e f : X → H} {ρ : ℝ} {u v : X → ℂ}
  (he : IsFrame e ρ)

omit [CompleteSpace H] in
theorem mixture_restrict {s : Set X} (hs : MeasurableSet s) :
    mixture (μ.restrict s) e u = mixture μ e (s.indicator u) := by
  simp only [mixture, ← integral_indicator hs, Set.indicator_smul_apply_left]

include he

theorem IsFrame.mixture_apply_eq_zero (hu : Integrable u μ) {w : H} (h : ∀ x, ⟪e x, w⟫ = 0) :
    mixture μ e u w = 0 :=
  ext_inner_left ℂ fun v => by
    --> ⊢ ⟪v, (mixture μ e u) w⟫ = ⟪v, 0⟫
    simp only [he.inner_mixture hu, h, zero_mul, mul_zero, integral_zero, inner_zero_right]

theorem IsFrame.inner_mixture_eq_zero (hu : Integrable u μ) {w : H} (h : ∀ x, ⟪w, e x⟫ = 0)
    (w' : H) : ⟪w, mixture μ e u w'⟫ = 0 := by
  simp only [he.inner_mixture hu, h, mul_zero, integral_zero]

variable [SecondCountableTopology H] (hf : IsFrame f ρ) (hu : Integrable (u · - 1) μ)
  (hv : Integrable (v · - 1) μ) (h : ∀ x y, ⟪f x, e y⟫ = 0)
include hf hu hv h

/-- Orthogonal frames, with all particles removed from the first. -/
theorem IsFrame.minorDet_parallel (x y : Fin k → X) :
    minorDet (1 + (mixture μ e (u · - 1) + mixture μ f (v · - 1))) (fun j => e (x j))
        (fun j => e (y j)) =
      frameMoment μ e u x y * frameMoment μ f v ![] ![] := by
  rw [frameMoment, frameMoment, minorDet.eq_1]
  --> ⊢ … = (minorDet (1 + mixture μ e fun x => u x - 1) (fun j => e (x j)) fun j => e (y j)) * fredholmDet (1 + mixture μ f fun x => v x - 1)
  exact minorDet_one_add_add (he.isTraceClass_mixture hu) (hf.isTraceClass_mixture hv)
    (fun w => hf.mixture_apply_eq_zero hv fun x => he.inner_mixture_eq_zero hu (h x) w) _
    fun _ => hf.mixture_apply_eq_zero hv fun _ => h _ _

/-- Orthogonal frames, with one particle removed from each. -/
theorem IsFrame.minorDet_antiparallel (x y x' y' : X) :
    minorDet (1 + (mixture μ e (u · - 1) + mixture μ f (v · - 1))) ![f x, e x'] ![f y, e y'] =
      frameMoment μ f v ![x] ![y] * frameMoment μ e u ![x'] ![y'] := by
  have hw (w) (hw : ∀ x, ⟪f x, w⟫ = 0) : (mixture μ f (v · - 1) + ketBra (f y) (f x)) w = 0 := by
    rw [add_apply, hf.mixture_apply_eq_zero hv hw, ketBra_apply, hw, zero_smul, add_zero]
  have h₀ := he.minorDet_parallel hf hu hv h ![x'] ![y']
  --> h₀ : (minorDet (1 + ((mixture μ e fun x => u x - 1) + mixture μ f fun x => v x - 1)) (fun j => e (![x'] j)) fun j => e (![y'] j)) = frameMoment μ e u ![x'] ![y'] * frameMoment μ f v ![] ![]
  have h₁ := minorDet_one_add_add (he.isTraceClass_mixture hu)
    ((hf.isTraceClass_mixture hv).add (isTraceClass_ketBra _ _))
    (fun w => hw _ fun x => he.inner_mixture_eq_zero hu (h x) w) ![e x'] fun _ => hw _ (h · y')
  --> h₁ : (minorDet (1 + ((mixture μ e fun x => u x - 1) + ((mixture μ f fun x => v x - 1) + ketBra (f y) (f x)))) ![e x'] fun x => e y') = (minorDet (1 + mixture μ e fun x => u x - 1) ![e x'] fun x => e y') * fredholmDet (1 + ((mixture μ f fun x => v x - 1) + ketBra (f y) (f x)))
  simp only [frameMoment, minorDet, Matrix.cons_val_zero, Matrix.cons_val_succ,
    add_assoc] at h₀ h₁ ⊢
  --> h₀ : fredholmDet (1 + ((mixture μ e fun x => u x - 1) + ((mixture μ f fun x => v x - 1) + ketBra (e y') (e x')))) - fredholmDet … = (fredholmDet (1 + ((mixture μ e fun x => u x - 1) + ketBra (e y') (e x'))) - fredholmDet (1 + mixture μ e fun x => u x - 1)) * fredholmDet (1 + mixture μ f fun x => v x - 1)
  --> h₁ : fredholmDet (1 + ((mixture μ e fun x => u x - 1) + ((mixture μ f fun x => v x - 1) + (ketBra (f y) (f x) + ketBra (e y') (e x'))))) - fredholmDet … = (fredholmDet (1 + ((mixture μ e fun x => u x - 1) + ketBra (e y') (e x'))) - fredholmDet (1 + mixture μ e fun x => u x - 1)) * …
  --> ⊢ (long)
  rw [h₀, h₁]
  ring

end Jellium.Math

end Jellium.Math.Operator.Orthogonal

section Jellium.Math.Operator.Bennett

/-!
# Bennett's inequality for a Slater determinant

How likely is it that many free fermions lie under a window `f`? The mean of `exp Σ f (xᵢ)` is the
determinant of `exp f`, compressed to the occupied orbitals. In the basis in which `f` itself is
diagonal, we bound that determinant by its diagonal, as in Hadamard's inequality. This is the moment
for independent particles, one in each of these orbitals. So we get a bound like Bennett's, but with
the true variance, which for a Fermi sea is much smaller than the mean.

## Main statement

* `norm_det_exp_le`: if `0 ≤ f ≤ 5 / 2`, the logarithm of the moment is at most the mean of `Σ f`,
  plus its covariance with `Σ (f / 2 + f² / 6 + f³ / 13)`.
-/

open MeasureTheory Finset Real Matrix
open scoped Shortcuts ComplexConjugate

noncomputable section

namespace Jellium.Math

/-- A quartic above the exponential, for exponents up to `5 / 2`. Larger ones wouldn't give us
better tails. -/
theorem exp_le_quartic {x : ℝ} (h : |x| ≤ 5 / 2) :
    exp x ≤ 1 + x + x ^ 2 / 2 + x ^ 3 / 6 + x ^ 4 / 13 := by
  have series (x : ℝ) : HasSum (fun n => x ^ (n + 4) / (n + 4).factorial)
      (exp x - (1 + x + x ^ 2 / 2 + x ^ 3 / 6)) := by
    simpa [sum_range_succ, exp_eq_exp_ℝ, show Nat.factorial 3 = 6 from rfl] using
      (hasSum_nat_add_iff' 4).2 (NormedSpace.expSeries_div_hasSum_exp x)
  have last : exp (5 / 2) ≤ 61 / 5 := by
    grw [exp_half, sqrt_le_left (by positivity), ← exp_one_rpow, exp_one_lt_d9]; /-> ⊢ 2.7182818286 ^ 5 ≤ (61 / 5) ^ 2 -/ norm_num
  -- Divided by `x⁴`, the tail of the series is largest at the end of the interval.
  have scaled := hasSum_le (fun n => ?_) (series x) ((series (5 / 2)).mul_right ((2 / 5 * x) ^ 4))
  --> scaled : rexp x - (1 + x + x ^ 2 / 2 + x ^ 3 / 6) ≤ (rexp (5 / 2) - (1 + 5 / 2 + (5 / 2) ^ 2 / 2 + (5 / 2) ^ 3 / 6)) * (2 / 5 * x) ^ 4
  · nlinarith [sq_nonneg (x ^ 2)]
  --> n : ℕ  ⊢ x ^ (n + 4) / ↑(n + 4).factorial ≤ (5 / 2) ^ (n + 4) / ↑(n + 4).factorial * (2 / 5 * x) ^ 4
  · grw [pow_add, le_abs_self (x ^ n), abs_pow, h]
    --> ⊢ (5 / 2) ^ n * x ^ 4 / ↑(n + 4).factorial ≤ (5 / 2) ^ (n + 4) / ↑(n + 4).factorial * (2 / 5 * x) ^ 4
    exact le_of_eq (by ring)

/-- The weight of the variance, where the exponent is `x`. For a Gaussian it would be `1 / 2`. -/
def bennett (x : ℝ) : ℝ := 1 / 2 + x * (1 / 6 + x * (1 / 13))

@[fun_prop] theorem continuous_bennett : Continuous bennett := by unfold bennett; /-> ⊢ Continuous fun x => 1 / 2 + x * (1 / 6 + x * (1 / 13)) -/ fun_prop

/-- A bound on the exponential of a deviation from the mean `m`. Its own mean is 1 plus a
covariance. -/
theorem exp_sub_le_bennett {x m : ℝ} (hx : x ∈ Set.Icc 0 (5 / 2)) (hm : m ∈ Set.Icc 0 (5 / 2)) :
    exp (x - m) ≤ 1 + (x - m) * (1 + bennett x * x - bennett m * m) := by
  obtain ⟨⟨x₀, x₁⟩, m₀, m₁⟩ := And.intro hx hm
  --> x₀ : 0 ≤ x;  x₁ : x ≤ 5 / 2;  m₀ : 0 ≤ m;  m₁ : m ≤ 5 / 2
  grw [exp_le_quartic (abs_sub_le_of_nonneg_of_le x₀ x₁ m₀ m₁), bennett, bennett]
  --> ⊢ 1 + (x - m) + (x - m) ^ 2 / 2 + (x - m) ^ 3 / 6 + (x - m) ^ 4 / 13 ≤ 1 + (x - m) * (1 + (1 / 2 + x * (1 / 6 + x * (1 / 13))) * x - (1 / 2 + m * (1 / 6 + m * (1 / 13))) * m)
  linear_combination (x - m) ^ 2 * (1 / 3 + 3 / 13 * x) * m₀

variable {X ι : Type} [MeasurableSpace X] {μ : Measure X} {φ : X → ι → ℂ} {f : X → ℝ}

/-! ### Compressions to a family of orbitals -/

variable (μ φ f) in
/-- The matrix of the multiplication by `f`, between the orbitals `φ`. -/
def compressed : Matrix ι ι ℂ := of fun a b => ∫ x, conj (φ x a) * (f x * φ x b) ∂μ

theorem compressed_self (a : ι) : compressed μ φ f a a = (∫ x, f x * ‖φ x a‖ ^ 2 ∂μ : ℝ) := by
  simp [compressed, ← integral_complex_ofReal, mul_left_comm (conj _), Complex.conj_mul']

variable [TopologicalSpace X] [IsCompactMeasure μ] [OpensMeasurableSpace X] [T2Space X] [Fintype ι]
  (hφ : Continuous φ) (hf : Continuous f)
include hφ hf

/-- Mixing the orbitals conjugates the matrix. -/
theorem compressed_vecMul (U : Matrix ι ι ℂ) :
    compressed μ (φ · ᵥ* U) f = star U * compressed μ φ f * U := by
  ext a b
  --> a b : ι  ⊢ compressed μ (fun x => φ x ᵥ* U) f a b = (star U * compressed μ φ f * U) a b
  simp (disch := fun_prop) only [compressed, of_apply, vecMul, dotProduct, Matrix.mul_apply,
    map_sum, map_mul, sum_mul, mul_sum, mean_sum, ← integral_const_mul, ← integral_mul_const,
    star_apply, RCLike.star_def]
  --> ⊢ ∑ x, ∑ i, ∫ (x_1 : X), (starRingEnd ℂ) (φ x_1 i) * (starRingEnd ℂ) (U i a) * (↑(f x_1) * (φ x_1 x * U x b)) ∂μ = ∑ x, ∑ x_1, ∫ (a_1 : X), (starRingEnd ℂ) (U x_1 a) * ((starRingEnd ℂ) (φ a_1 x_1) * (↑(f a_1) * φ a_1 x)) * U x b ∂μ
  congr! 4
  --> a✝¹ : x✝² ∈ univ;  a✝ : x✝¹ ∈ univ;  x✝ : X
  --> ⊢ (starRingEnd ℂ) (φ x✝ x✝¹) * (starRingEnd ℂ) (U x✝¹ a) * (↑(f x✝) * (φ x✝ x✝² * U x✝² b)) = (starRingEnd ℂ) (U x✝¹ a) * ((starRingEnd ℂ) (φ x✝ x✝¹) * (↑(f x✝) * φ x✝ x✝²)) * U x✝² b
  ring

variable [DecidableEq ι]

variable (μ) in
/-- We may mix the orbitals unitarily, so that `f` becomes diagonal. That keeps all determinants,
the density matrix, and orthonormality. -/
theorem exists_compressed_diagonal :
    ∃ χ : X → ι → ℂ, Continuous χ ∧
      (compressed μ χ f = diagonal fun a => ((∫ x, f x * ‖χ x a‖ ^ 2 ∂μ : ℝ) : ℂ)) ∧
      (∀ g, Continuous g → (compressed μ φ g).det = (compressed μ χ g).det) ∧
      (∀ x y, φ x ⬝ᵥ star (φ y) = χ x ⬝ᵥ star (χ y)) ∧
      (compressed μ φ 1 = 1 → compressed μ χ 1 = 1) := by
  have hermitian : (compressed μ φ f).IsHermitian :=
    .ext fun a b => by simp [compressed, ← integral_conj, mul_comm, mul_assoc]
  have spectral := hermitian.conjStarAlgAut_star_eigenvectorUnitary
  --> spectral : ((Unitary.conjStarAlgAut ℂ (Matrix ι ι ℂ)) (star hermitian.eigenvectorUnitary)) (compressed μ φ f) = diagonal (RCLike.ofReal ∘ hermitian.eigenvalues)
  generalize hermitian.eigenvectorUnitary = U at spectral
  --> U : ↥(unitaryGroup ι ℂ);  spectral : (… (star U)) (compressed μ φ f) = …
  rw [Unitary.conjStarAlgAut_star_apply, ← compressed_vecMul hφ hf] at spectral
  --> spectral : compressed μ (fun x => φ x ᵥ* ↑U) f = diagonal (RCLike.ofReal ∘ hermitian.eigenvalues)
  refine ⟨(φ · ᵥ* U.1), by fun_prop, ?_, fun g hg => ?_, fun x y => ?_, fun h => ?_⟩
  --> ⊢ compressed μ (fun x => φ x ᵥ* ↑U) f = diagonal fun a => ↑(∫ (x : X), f x * ‖(fun x => φ x ᵥ* ↑U) x a‖ ^ 2 ∂μ)
  · simp only [← compressed_self (φ := (φ · ᵥ* U.1)), spectral, diagonal_apply_eq]
  --> g : X → ℝ;  hg : Continuous g  ⊢ (compressed μ φ g).det = (compressed μ (fun x => φ x ᵥ* ↑U) g).det
  · rw [compressed_vecMul hφ hg, det_mul_right_comm, U.2.1, one_mul]
  --> x y : X  ⊢ φ x ⬝ᵥ star (φ y) = (fun x => φ x ᵥ* ↑U) x ⬝ᵥ star ((fun x => φ x ᵥ* ↑U) y)
  · rw [star_vecMul, dotProduct_mulVec, vecMul_vecMul, ← star_eq_conjTranspose, U.2.2, vecMul_one]
  --> h : compressed μ φ 1 = 1  ⊢ compressed μ (fun x => φ x ᵥ* ↑U) 1 = 1
  · rw [compressed_vecMul hφ continuous_one, h, mul_one, U.2.1]

omit hφ hf [DecidableEq ι] in
theorem re_dotProduct_star (v : ι → ℂ) : (v ⬝ᵥ star v).re = ∑ a, ‖v a‖ ^ 2 := by
  simp only [dotProduct, Pi.star_apply, RCLike.star_def, Complex.mul_conj']
  --> ⊢ (∑ x, ↑‖v x‖ ^ 2).re = ∑ a, ‖v a‖ ^ 2
  norm_cast

/-- The determinant of a nonnegative compression `A` is at most `exp (tr (A - 1))`, since each
eigenvalue `t` is at most `exp (t - 1)`. -/
theorem norm_det_compressed_le (pos : ∀ x, 0 ≤ f x) :
    ‖(compressed μ φ f).det‖ ≤ exp (∑ a, (∫ x, f x * ‖φ x a‖ ^ 2 ∂μ - 1)) := by
  obtain ⟨χ, _, diag, det, kernel, -⟩ := exists_compressed_diagonal μ hφ hf
  --> χ : X → ι → ℂ;  left✝ : Continuous χ
  --> diag : compressed μ χ f = diagonal fun a => ↑(∫ (x : X), f x * ‖χ x a‖ ^ 2 ∂μ)
  --> det : ∀ (g : X → ℝ), Continuous g → (compressed μ φ g).det = (compressed μ χ g).det
  --> kernel : ∀ (x y : X), φ x ⬝ᵥ star (φ y) = χ x ⬝ᵥ star (χ y)
  trans exp (∑ a, (∫ x, f x * ‖χ x a‖ ^ 2 ∂μ - 1))
  --> ⊢ ‖(compressed μ φ f).det‖ ≤ rexp (∑ a, (∫ (x : X), f x * ‖χ x a‖ ^ 2 ∂μ - 1))
  · rw [det f hf, diag, det_diagonal, norm_prod, exp_sum]
    --> ⊢ ∏ b, ‖↑(∫ (x : X), f x * ‖χ x b‖ ^ 2 ∂μ)‖ ≤ ∏ x, rexp (∫ (x_1 : X), f x_1 * ‖χ x_1 x‖ ^ 2 ∂μ - 1)
    gcongr
    --> b : ι;  a✝ : b ∈ univ
    --> ⊢ ‖↑(∫ (x : X), f x * ‖χ x b‖ ^ 2 ∂μ)‖ ≤ rexp (∫ (x : X), f x * ‖χ x b‖ ^ 2 ∂μ - 1)
    grw [← add_one_le_exp, sub_add_cancel,
      Complex.norm_of_nonneg (integral_nonneg fun x => mul_nonneg (pos x) (sq_nonneg _))]
  --> ⊢ rexp (∑ a, (∫ (x : X), f x * ‖χ x a‖ ^ 2 ∂μ - 1)) ≤ rexp (∑ a, (∫ (x : X), f x * ‖φ x a‖ ^ 2 ∂μ - 1))
  · simp (disch := fun_prop) only [sum_sub_distrib, ← mean_sum, ← mul_sum, ← re_dotProduct_star,
      kernel, le_rfl]

/-- **Bennett's inequality**, for orthonormal orbitals. Their density matrix is `φ x ⬝ᵥ star (φ y)`,
and the inner integral is the exchange term of the covariance. -/
theorem norm_det_exp_le (range : ∀ x, f x ∈ Set.Icc 0 (5 / 2)) (unit : compressed μ φ 1 = 1) :
    ‖(compressed μ φ (exp <| f ·)).det‖ ≤
      exp (∫ x, f x * ((1 + bennett (f x) * f x) * (φ x ⬝ᵥ star (φ x)).re -
        bennett (f x) * ∫ y, ‖φ x ⬝ᵥ star (φ y)‖ ^ 2 * f y ∂μ) ∂μ) := by
  -- Take orbitals in which `f` is diagonal, with the eigenvalues `m`.
  obtain ⟨χ, hχ, diag, det, kernel, unit'⟩ := exists_compressed_diagonal μ hφ hf
  --> χ : X → ι → ℂ;  hχ : Continuous χ
  --> diag : compressed μ χ f = diagonal fun a => ↑(∫ (x : X), f x * ‖χ x a‖ ^ 2 ∂μ)
  --> det : ∀ (g : X → ℝ), Continuous g → (compressed μ φ g).det = (compressed μ χ g).det
  --> kernel : ∀ (x y : X), φ x ⬝ᵥ star (φ y) = χ x ⬝ᵥ star (χ y)
  --> unit' : compressed μ φ 1 = 1 → compressed μ χ 1 = 1
  obtain ⟨m, hm⟩ : ∃ m : ι → ℝ, ∀ a, ∫ x, f x * ‖χ x a‖ ^ 2 ∂μ = m a := ⟨_, fun _ => rfl⟩
  have one (a) : ∫ x, ‖χ x a‖ ^ 2 ∂μ = 1 := by
    simpa [compressed_self] using congrFun₂ (unit' unit) a a
  have means (a) : m a ∈ Set.Icc 0 (5 / 2) :=
    hm a ▸ ⟨integral_nonneg fun x => mul_nonneg (range x).1 (sq_nonneg _),
      (mean_mono fun x => mul_le_mul_of_nonneg_right (range x).2 (sq_nonneg ‖χ x a‖)).trans
        (by simp [integral_const_mul, one])⟩
  -- In these, the exchange term is a sum over single orbitals.
  have exchange (x) : ∫ y, ‖χ x ⬝ᵥ star (χ y)‖ ^ 2 * f y ∂μ = ∑ a, m a * ‖χ x a‖ ^ 2 := by
    obtain _ | ⟨⟨a⟩⟩ := isEmpty_or_nonempty ι
    --> h✝ : IsEmpty ι
    · simp
    --> a : ι
    have h := congrFun₂ (compressed_vecMul (μ := μ) hχ hf (of fun b _ => conj (χ x b))) a a
    --> h : compressed μ (fun x_1 => χ x_1 ᵥ* of fun b x_2 => (starRingEnd ℂ) (χ x b)) f a a = (star (of fun b x_1 => (starRingEnd ℂ) (χ x b)) * compressed μ χ f * of fun b x_1 => (starRingEnd ℂ) (χ x b)) a a
    rw [compressed_self, diag, Matrix.mul_apply] at h
    --> h : ↑(∫ (x_1 : X), f x_1 * ‖(χ x_1 ᵥ* …) a‖ ^ 2 ∂μ) = ∑ j, (… * diagonal fun a => ↑(∫ (x : X), f x * ‖χ x a‖ ^ 2 ∂μ)) a j * of (fun b x_1 => (starRingEnd ℂ) (χ x b)) j a
    simp only [dotProduct_star (χ x), norm_star, mul_comm _ (f _)]
    --> ⊢ ∫ (y : X), f y * ‖χ y ⬝ᵥ star (χ x)‖ ^ 2 ∂μ = ∑ a, m a * ‖χ x a‖ ^ 2
    exact Complex.ofReal_injective
      (h.trans (by simp [hm, ← Complex.mul_conj', mul_left_comm, mul_assoc]))
  -- We shrink each orbital by its own mean, so that the matrix is near the identity.
  have h := norm_det_compressed_le (μ := μ) (φ := (χ · ᵥ* diagonal fun a => (√(exp (-m a)) : ℂ)))
    (by fun_prop) hf.rexp fun _ => exp_nonneg _
  --> h : ‖(compressed μ (fun x => χ x ᵥ* diagonal fun a => ↑√(rexp (-m a))) fun y => rexp (f y)).det‖ ≤ rexp (∑ a, (∫ (x : X), rexp (f x) * ‖(χ x ᵥ* diagonal fun a => ↑√(rexp (-m a))) a‖ ^ 2 ∂μ - 1))
  rw [compressed_vecMul hχ hf.rexp, det_mul_right_comm] at h
  --> h : ‖((star (diagonal fun a => ↑√(rexp (-m a))) * diagonal fun a => ↑√(rexp (-m a))) * compressed μ χ fun y => rexp (f y)).det‖ ≤ …
  simp only [det_mul, star_eq_conjTranspose, det_conjTranspose, norm_mul, norm_star, ← sq,
    det_diagonal, norm_prod, ← prod_pow, vecMul_diagonal, mul_pow,
    Complex.norm_of_nonneg (sqrt_nonneg _), sq_sqrt (exp_nonneg _), ← exp_sum,
    mul_left_comm (exp (f _)), ← exp_add, ← sub_eq_add_neg] at h
  --> h : rexp (∑ x, -m x) * ‖(compressed μ χ fun y => rexp (f y)).det‖ ≤ rexp (∑ x, (∫ (x_1 : X), ‖χ x_1 x‖ ^ 2 * rexp (f x_1 - m x) ∂μ - 1))
  grw [det _ hf.rexp, (le_div_iff₀' (exp_pos _)).2 h, ← exp_sub, exp_le_exp]
  --> ⊢ ∑ x, (∫ (x_1 : X), ‖χ x_1 x‖ ^ 2 * rexp (f x_1 - m x) ∂μ - 1) - ∑ x, -m x ≤ ∫ (x : X), … ∂μ
  simp (disch := fun_prop) only [kernel, exchange, re_dotProduct_star, mul_sum, ← sum_sub_distrib,
    mean_sum]
  --> ⊢ ∑ x, (… - 1 - -m x) ≤ ∑ i, ∫ (x : X), f x * ((1 + bennett (f x) * f x) * ‖χ x i‖ ^ 2 - bennett (f x) * (m i * ‖χ x i‖ ^ 2)) ∂μ
  gcongr with a
  -- What is left is the bound for one particle, in the orbital `a`.
  --> a : ι;  a✝ : a ∈ univ
  --> ⊢ ∫ (x : X), ‖χ x a‖ ^ 2 * rexp (f x - m a) ∂μ - 1 - -m a ≤ ∫ (x : X), f x * ((1 + bennett (f x) * f x) * ‖χ x a‖ ^ 2 - bennett (f x) * (m a * ‖χ x a‖ ^ 2)) ∂μ
  have le := mean_mono (μ := μ) fun x =>
    (mul_le_mul_of_nonneg_left (exp_sub_le_bennett (range x) (means a))
      (sq_nonneg ‖χ x a‖)).trans_eq
      (c := f x * ((1 + bennett (f x) * f x) * ‖χ x a‖ ^ 2 - bennett (f x) * (m a * ‖χ x a‖ ^ 2)) +
        (1 - m a + bennett (m a) * m a ^ 2) * ‖χ x a‖ ^ 2 -
        bennett (m a) * m a * (f x * ‖χ x a‖ ^ 2)) (by ring)
  --> le : ∫ (x : X), ‖χ x a‖ ^ 2 * rexp (f x - m a) ∂μ ≤ ∫ (x : X), f x * ((1 + bennett (f x) * f x) * ‖χ x a‖ ^ 2 - bennett (f x) * (m a * ‖χ x a‖ ^ 2)) + (1 - m a + bennett (m a) * m a ^ 2) * ‖χ x a‖ ^ 2 - bennett (m a) * m a * (f x * ‖χ x a‖ ^ 2) ∂μ
  simp (disch := fun_prop) only [mean_add, mean_sub, integral_const_mul, hm, one] at le
  --> le : … ≤ ∫ (x : X), … ∂μ + (1 - m a + bennett (m a) * m a ^ 2) * 1 - bennett (m a) * m a * m a
  linarith

end Jellium.Math

end

end Jellium.Math.Operator.Bennett

section Jellium.Math.Operator.Pauli

/-!
# Fermions can't be gathered quickly

Let all particles hop with the same real, symmetric amplitudes `k`. Bosons could then rush to one
place together, with a flux that is proportional to their number. But only one fermion fits into
each orbital, and by time reversal only half of the orbitals run inwards. So the flux of fermions
into a window `f` grows only like the root of their number under it.

We apply this to the state times `exp (Σ f (xᵢ) / 2)`, whose squared norm is an exponential moment.
Letting the exponent shrink takes away a term that is linear in that number, and so makes up for all
but a constant. This holds in any state, and needs no bound on the momenta.

## Main statements

* `IsAntisymmetric.pauli` is Pauli's principle, for wave functions.
* `IsAntisymmetric.flux_le` bounds the flux.
* `moment_flow_le`: if the exponent shrinks from `f` to `f / (1 + η)` in a unit time, the logarithm
  of the moment rises by at most `∫∫ hopPrice (f x) (f y) k² / 2 η`.
-/

open MeasureTheory Finset Function Real
open Complex (I)
open scoped Shortcuts ComplexConjugate RealInnerProductSpace

noncomputable section

namespace Jellium.Math

variable {X Y : Type} {N : ℕ}

/-- `Φ` changes its sign when two particles change places. -/
def IsAntisymmetric (Φ : (Fin N → X) → ℂ) : Prop :=
  Pairwise fun i j => ∀ z, Φ (z ∘ Equiv.swap i j) = -Φ z

/-- The price of a hop between two places at which the exponent is `s` and `t`. For a short hop it
is about `(√s - √t)²`. -/
def hopPrice (s t : ℝ) : ℝ := (√s - √t) ^ 2 * (1 + 2 / 13 * (s - t) ^ 2)

theorem hopPrice_nonneg (s t : ℝ) : 0 ≤ hopPrice s t := by unfold hopPrice; /-> ⊢ 0 ≤ (√s - √t) ^ 2 * (1 + 2 / 13 * (s - t) ^ 2) -/ positivity

@[fun_prop]
theorem continuous_hopPrice : Continuous fun p : ℝ × ℝ => hopPrice p.1 p.2 := by
  unfold hopPrice; /-> ⊢ Continuous fun p => (√p.1 - √p.2) ^ 2 * (1 + 2 / 13 * (p.1 - p.2) ^ 2) -/ fun_prop

/-- An exponential weight favours a hop over its reverse, and `hopPrice` bounds the difference. The
factor `m` lets the exponent shrink. -/
theorem sq_le_hopPrice {s t m : ℝ} (hs : s ∈ Set.Icc 0 (5 / 2)) (ht : t ∈ Set.Icc 0 (5 / 2))
    (hm : |m| ≤ 1) :
    (exp (m * (s - t) / 2) - exp (m * (t - s) / 2)) ^ 2 ≤
      (√s + √t) ^ 2 * (m ^ 2 * hopPrice s t) := by
  have small : |m * (s - t)| ≤ 5 / 2 := by
    grw [abs_mul, hm, one_mul, abs_sub_le_of_nonneg_of_le hs.1 hs.2 ht.1 ht.2]
  rw [hopPrice, mul_left_comm, ← mul_assoc ((_ + _) ^ 2), ← mul_pow, ← sq_sub_sq, sq_sqrt hs.1,
    sq_sqrt ht.1, sub_sq, mul_assoc 2, ← neg_sub s t, mul_neg]
  --> ⊢ rexp (m * (s - t) / 2) ^ 2 - 2 * (rexp (m * (s - t) / 2) * rexp (-(m * (s - t)) / 2)) + rexp (-(m * (s - t)) / 2) ^ 2 ≤ m ^ 2 * ((s - t) ^ 2 * (1 + 2 / 13 * (s - t) ^ 2))
  simp only [sq (exp _), ← exp_add, ← add_div, add_self_div_two, add_neg_cancel, zero_div, exp_zero]
  --> ⊢ rexp (m * (s - t)) - 2 * 1 + rexp (-(m * (s - t))) ≤ m ^ 2 * ((s - t) ^ 2 * (1 + 2 / 13 * (s - t) ^ 2))
  grw [exp_le_quartic small, exp_le_quartic ((abs_neg _).trans_le small)]
  --> ⊢ 1 + m * (s - t) + (m * (s - t)) ^ 2 / 2 + (m * (s - t)) ^ 3 / 6 + (m * (s - t)) ^ 4 / 13 - 2 * 1 + (1 + -(m * (s - t)) + (-(m * (s - t))) ^ 2 / 2 + (-(m * (s - t))) ^ 3 / 6 + (-(m * (s - t))) ^ 4 / 13) ≤ …
  linear_combination 2 / 13 * m ^ 2 * (s - t) ^ 4 * (sq_le_one_iff_abs_le_one m).2 hm

variable [TopologicalSpace X] [MeasurableSpace X] [OpensMeasurableSpace X] [T2Space X]
  {μ : Measure X} [IsCompactMeasure μ]

/-- The inequality of Cauchy and Schwarz. -/
theorem sq_mean_le {r f g : X → ℝ} (h : ∀ x, r x ^ 2 ≤ f x * g x)
    (f₀ : ∀ x, 0 ≤ f x := by intro; positivity) (g₀ : ∀ x, 0 ≤ g x := by intro; positivity)
    (hr : Continuous r := by fun_prop) (hf : Continuous f := by fun_prop)
    (hg : Continuous g := by fun_prop) : (∫ x, r x ∂μ) ^ 2 ≤ (∫ x, f x ∂μ) * ∫ x, g x ∂μ := by
  suffices discrim (∫ x, f x ∂μ) (-2 * ∫ x, r x ∂μ) (∫ x, g x ∂μ) ≤ 0 by
    --> this : discrim (∫ (x : X), f x ∂μ) (-2 * ∫ (x : X), r x ∂μ) (∫ (x : X), g x ∂μ) ≤ 0
    rw [discrim] at this; /-> this : (-2 * ∫ (x : X), r x ∂μ) ^ 2 - (4 * ∫ (x : X), f x ∂μ) * ∫ (x : X), g x ∂μ ≤ 0 -/ linarith
  refine discrim_le_zero fun t => ?_
  --> t : ℝ  ⊢ 0 ≤ (∫ (x : X), f x ∂μ) * (t * t) + (-2 * ∫ (x : X), r x ∂μ) * t + ∫ (x : X), g x ∂μ
  have le := mean_mono (μ := μ) fun x => two_mul_le_add_of_sq_le_mul (r := t * r x)
    (mul_nonneg (sq_nonneg t) (f₀ x)) (g₀ x) (by linear_combination t ^ 2 * h x)
  --> le : ∫ (x : X), 2 * (t * r x) ∂μ ≤ ∫ (x : X), t ^ 2 * f x + g x ∂μ
  simp (disch := fun_prop) only [mean_add, integral_const_mul] at le
  --> le : 2 * (t * ∫ (a : X), r a ∂μ) ≤ t ^ 2 * ∫ (a : X), f a ∂μ + ∫ (x : X), g x ∂μ
  linarith

variable [SecondCountableTopology X] [LocallyCompactSpace X]

local notation "𝐦" => Measure.pi fun _ => μ

/-! ### Pauli's principle -/

/-- **Pauli's principle**: an orbital holds at most one particle, so particle `i` has it with a
probability of at most `1 / N`. The outer integral counts the variable `i` again, which gives the
total mass. -/
theorem IsAntisymmetric.pauli {Φ : (Fin N → X) → ℂ} (odd : IsAntisymmetric Φ) (hΦ : Continuous Φ)
    (i : Fin N) (u : X → ℂ) (hu : Continuous u) :
    ∫ z, ‖∫ y, u y * Φ (update z i y) ∂μ‖ ^ 2 ∂𝐦 ≤
      μ.real .univ * (∫ z, ‖Φ z‖ ^ 2 ∂𝐦) / N * ∫ y, ‖u y‖ ^ 2 ∂μ := by
  -- `D j` is the amplitude for particle `j` to have the orbital.
  let D (j) (G : (Fin N → X) → ℂ) (z) := ∫ y, u y * G (update z j y) ∂μ
  let v (j z) := conj (u (z j)) * D j Φ z
  have hv (j) : Continuous (v j) := by fun_prop
  set S := ∫ z, ‖D i Φ z‖ ^ 2 ∂𝐦
  --> ⊢ S ≤ (μ.real Set.univ * ∫ (z : Fin N → X), ‖Φ z‖ ^ 2 ∂Measure.pi fun x => μ) / ↑N * ∫ (y : X), ‖u y‖ ^ 2 ∂μ
  have same (j) : ∫ z, ‖D j Φ z‖ ^ 2 ∂𝐦 = S := by
    obtain rfl | h := eq_or_ne i j
    --> ⊢ (∫ (z : Fin N → X), ‖D i Φ z‖ ^ 2 ∂Measure.pi fun x => μ) = S
    · rfl
    --> h : i ≠ j
    simp [← integral_comp_perm (.swap i j) (‖D j Φ ·‖ ^ 2), S, D, odd h, integral_neg,
      ← update_comp_eq_of_injective _ (Equiv.injective _)]
  have adjoint (j) {G} (hG : Continuous G) :
      μ.real .univ * ∫ z, ⟪v j z, G z⟫ ∂𝐦 = ∫ z, ⟪D j Φ z, D j G z⟫ ∂𝐦 := by
    refine (mean_update j).symm.trans
      (congrArg _ (funext fun z => .trans ?_ (integral_inner hasMean _)))
    --> z : Fin N → X
    --> ⊢ ∫ (x : X), ⟪v j (update z j x), G (update z j x)⟫ ∂μ = ∫ (x : X), ⟪D j Φ z, u x * G (update z j x)⟫ ∂μ
    simp only [v, D, update_idem, update_self, Complex.inner, map_mul, Complex.conj_conj, mul_assoc,
      mul_left_comm (G _)]
  -- The parts `v j` in which particle `j` has the orbital are orthogonal.
  have twice (j k z) : D j (v k) z = (if j = k then ∫ y, ‖u y‖ ^ 2 ∂μ else 0) • D j Φ z := by
    split_ifs with h
    --> h : j = k  ⊢ D j (v k) z = (∫ (y : X), ‖u y‖ ^ 2 ∂μ) • D j Φ z
    · simp [v, D, h, ← mul_assoc, integral_mul_const, Complex.mul_conj', ← integral_complex_ofReal]
    --> h : ¬j = k  ⊢ D j (v k) z = 0 • D j Φ z
    have zero : D j (D k Φ) z = 0 := by
      simp only [D, ← integral_const_mul]
      --> ⊢ ∫ (y : X), ∫ (a : X), u y * (u a * Φ (update (update z j y) k a)) ∂μ ∂μ = 0
      refine self_eq_neg.1 (.trans mean_comm ?_)
      --> ⊢ ∫ (y : X), ∫ (x : X), u x * (u y * Φ (update (update z j x) k y)) ∂μ ∂μ = -…
      simp only [← integral_neg, ← mul_neg, ← odd h, Equiv.comp_swap_eq_update]
      --> ⊢ … = ∫ (a : X), ∫ (a_1 : X), u a * (u a_1 * Φ (update (update (update (update z j a) k a_1) k (update (update z j a) k a_1 j)) j (update (update z j a) k a_1 k))) ∂μ ∂μ
      simp [h, update_comm h, mul_left_comm]
    simp only [D, v, update_of_ne (Ne.symm h), mul_left_comm _ (conj _),
      integral_const_mul] at zero ⊢
    --> zero : ∫ (y : X), u y * ∫ (y_1 : X), u y_1 * Φ (update (update z j y) k y_1) ∂μ ∂μ = 0
    --> ⊢ (starRingEnd ℂ) (u (z k)) * ∫ (a : X), u a * ∫ (y : X), u y * Φ (update (update z j a) k y) ∂μ ∂μ = 0 • ∫ (y : X), u y * Φ (update z j y) ∂μ
    simp [zero]
  -- So Bessel's inequality holds for them.
  have square (t : ℝ) : 0 ≤ μ.real .univ * (∫ z, ‖Φ z‖ ^ 2 ∂𝐦) * (t * t) + 2 * (N * S) * t +
      (∫ y, ‖u y‖ ^ 2 ∂μ) * (N * S) := by
    refine le_of_le_of_eq (b := μ.real .univ * ∫ z, ‖∑ j, v j z + t • Φ z‖ ^ 2 ∂𝐦)
      (by positivity) ?_
    --> ⊢ (μ.real Set.univ * ∫ (z : Fin N → X), ‖∑ j, v j z + t • Φ z‖ ^ 2 ∂Measure.pi fun x => μ) = …
    simp only [norm_add_sq_real, ← real_inner_self_eq_norm_sq (∑ _, _), sum_inner]
    --> ⊢ (μ.real Set.univ * ∫ (z : Fin N → X), ∑ i, ⟪v i z, ∑ j, v j z⟫ + 2 * ∑ i, ⟪v i z, t • Φ z⟫ + ‖t • Φ z‖ ^ 2 ∂Measure.pi fun x => μ) = …
    simp (disch := fun_prop) only [inner_sum, real_inner_smul_right, norm_smul, mul_pow, mean_add,
      mean_sum, integral_const_mul, mul_add, mul_sum, mul_left_comm (μ.real _), adjoint]
    --> ⊢ (∑ x, ∑ x_1, ∫ (z : Fin N → X), ⟪D x Φ z, D x (v x_1) z⟫ ∂Measure.pi fun x => μ) + ∑ x, 2 * (t * ∫ (z : Fin N → X), ⟪D x Φ z, D x Φ z⟫ ∂Measure.pi fun x => μ) + ‖t‖ ^ 2 * (μ.real Set.univ * ∫ (a : Fin N → X), ‖Φ a‖ ^ 2 ∂Measure.pi fun x => μ) = …
    simp only [twice, real_inner_smul_right, integral_const_mul, real_inner_self_eq_norm_sq, same]
    --> ⊢ ∑ x, ∑ x_1, (if x = x_1 then ∫ (y : X), ‖u y‖ ^ 2 ∂μ else 0) * S + ∑ x, 2 * (t * S) + … = …
    simp
    --> ⊢ ↑N * ((∫ (y : X), ‖u y‖ ^ 2 ∂μ) * S) + ↑N * (2 * (t * S)) + t ^ 2 * … = …
    ring
  have h := discrim_le_zero square
  --> h : discrim (μ.real Set.univ * ∫ (z : Fin N → X), ‖Φ z‖ ^ 2 ∂Measure.pi fun x => μ) (2 * (↑N * S)) ((∫ (y : X), ‖u y‖ ^ 2 ∂μ) * (↑N * S)) ≤ 0
  rw [div_mul_eq_mul_div, le_div_iff₀' (mod_cast i.pos)]
  --> ⊢ ↑N * S ≤ (μ.real Set.univ * ∫ (z : Fin N → X), ‖Φ z‖ ^ 2 ∂Measure.pi fun x => μ) * ∫ (y : X), ‖u y‖ ^ 2 ∂μ
  obtain zero | pos := le_or_gt (N * S) 0
  --> zero : ↑N * S ≤ 0
  · exact zero.trans (by positivity)
  --> pos : 0 < ↑N * S
  · exact le_of_mul_le_mul_left (by unfold discrim at h; linarith) pos

variable [TopologicalSpace Y] [MeasurableSpace Y] [OpensMeasurableSpace Y] [T2Space Y]
  [SecondCountableTopology Y] [LocallyCompactSpace Y] {ν : Measure Y} [IsCompactMeasure ν] in
/-- **The currents between two places** are the imaginary part of the one-body density matrix. If no
orbital has an occupation above `P`, the integral of their squares is at most linear in the density.
The variable `z` stands for all other particles, and `a` is any weight. -/
theorem mean_current_sq_le {v : X → Y → ℂ} {P : ℝ} (a : X → ℝ)
    (pauli : ∀ u, Continuous u → ∫ z, ‖∫ y, u y * v y z ∂μ‖ ^ 2 ∂ν ≤ P * ∫ y, ‖u y‖ ^ 2 ∂μ)
    (hP : 0 ≤ P) (ha : Continuous a := by fun_prop)
    (hv : Continuous fun p : X × Y => v p.1 p.2 := by fun_prop) :
    ∫ x, ∫ y, ((a x + a y) * ∫ z, ⟪v x z, I * v y z⟫ ∂ν) ^ 2 ∂μ ∂μ ≤
      2 * P * ∫ x, a x ^ 2 * ∫ z, ‖v x z‖ ^ 2 ∂ν ∂μ := by
  obtain ⟨γ, _, hγ⟩ : ∃ γ : X → X → ℂ,
      (Continuous fun p : X × X => γ p.1 p.2) ∧ ∀ x y, γ x y = ∫ z, v x z * conj (v y z) ∂ν :=
    ⟨_, by fun_prop, fun _ _ => rfl⟩
  have part (c x y) : ∫ z, ⟪v x z, c * v y z⟫ ∂ν = ⟪c, γ x y⟫ := by
    rw [hγ, ← integral_inner hasMean]; congr with z; simp; /-> z : Y  ⊢ (c.re * (v y z).re - c.im * (v y z).im) * (v x z).re + (c.re * (v y z).im + c.im * (v y z).re) * (v x z).im = ((v x z).re * (v y z).re + (v x z).im * (v y z).im) * c.re + (-((v x z).re * (v y z).im) + (v x z).im * (v y z).re) * c.im -/ ring
  have symm (x y) : ‖γ x y‖ = ‖γ y x‖ := by
    rw [← Complex.norm_conj]; /-> ⊢ ‖(starRingEnd ℂ) (γ x y)‖ = ‖γ y x‖ -/ simp only [hγ, ← integral_conj, map_mul, Complex.conj_conj, mul_comm]
  -- The square of the density matrix is at most `P` times that matrix.
  have row (x) : ∫ y, ‖γ x y‖ ^ 2 ∂μ ≤ P * ∫ z, ‖v x z‖ ^ 2 ∂ν := by
    have key := sq_mean_le (μ := ν) fun z =>
      (sq_le_sq.2 ((abs_real_inner_le_norm (v x z) (∫ y, γ x y * v y z ∂μ)).trans
        (le_abs_self _))).trans_eq (mul_pow ..)
    --> key : (∫ (x_1 : Y), ⟪v x x_1, ∫ (y : X), γ x y * v y x_1 ∂μ⟫ ∂ν) ^ 2 ≤ (∫ (x_1 : Y), ‖v x x_1‖ ^ 2 ∂ν) * ∫ (x_1 : Y), ‖∫ (y : X), γ x y * v y x_1 ∂μ‖ ^ 2 ∂ν
    simp (disch := exact hasMean) only [← integral_inner] at key
    --> key : (∫ (x_1 : Y), ∫ (x_2 : X), ⟪v x x_1, γ x x_2 * v x_2 x_1⟫ ∂μ ∂ν) ^ 2 ≤ …
    grw [pauli _ (by fun_prop), mean_comm] at key
    --> key : (∫ (y : X), ∫ (x_1 : Y), ⟪v x x_1, γ x y * v y x_1⟫ ∂ν ∂μ) ^ 2 ≤ (∫ (x_1 : Y), ‖v x x_1‖ ^ 2 ∂ν) * (P * ∫ (y : X), ‖γ x y‖ ^ 2 ∂μ)
    simp only [part, real_inner_self_eq_norm_sq] at key
    --> key : (∫ (y : X), ‖γ x y‖ ^ 2 ∂μ) ^ 2 ≤ (∫ (x_1 : Y), ‖v x x_1‖ ^ 2 ∂ν) * (P * ∫ (y : X), ‖γ x y‖ ^ 2 ∂μ)
    obtain zero | pos := le_or_gt (∫ y, ‖γ x y‖ ^ 2 ∂μ) 0
    --> zero : ∫ (y : X), ‖γ x y‖ ^ 2 ∂μ ≤ 0
    exacts [zero.trans (by positivity), le_of_mul_le_mul_left (by linarith) pos]
  -- Its overlap with its time reverse is positive, so its real part outweighs the imaginary one.
  have reverse : ∫ x, ∫ y, a x * a y * (γ x y * γ x y) ∂μ ∂μ =
      (∫ z : Y × Y, ‖∫ x, a x * v x z.1 * v x z.2 ∂μ‖ ^ 2 ∂ν.prod ν : ℝ) := by
    simp only [← integral_complex_ofReal, Complex.ofReal_pow, ← Complex.mul_conj', ← integral_conj,
      hγ, ← integral_prod_mul]
    --> ⊢ ∫ (x : X), ∫ (y : X), ↑(a x) * ↑(a y) * ∫ (z : Y × Y), v x z.1 * (starRingEnd ℂ) (v y z.1) * (v x z.2 * (starRingEnd ℂ) (v y z.2)) ∂ν.prod ν ∂μ ∂μ = ∫ (x : Y × Y), ∫ (z : X × X), ↑(a z.1) * v z.1 x.1 * v z.1 x.2 * (starRingEnd ℂ) (↑(a z.2) * v z.2 x.1 * v z.2 x.2) ∂μ.prod μ ∂ν.prod ν
    rw [integral_integral hasMean, mean_comm]
    --> ⊢ ∫ (z : X × X), ↑(a z.1) * ↑(a z.2) * ∫ (z_1 : Y × Y), v z.1 z_1.1 * (starRingEnd ℂ) (v z.2 z_1.1) * (v z.1 z_1.2 * (starRingEnd ℂ) (v z.2 z_1.2)) ∂ν.prod ν ∂μ.prod μ = ∫ (y : X × X), ∫ (x : Y × Y), ↑(a y.1) * v y.1 x.1 * v y.1 x.2 * (starRingEnd ℂ) (↑(a y.2) * v y.2 x.1 * v y.2 x.2) ∂ν.prod ν ∂μ.prod μ
    simp only [← integral_const_mul, map_mul, Complex.conj_ofReal]
    --> ⊢ ∫ (z : X × X), ∫ (a_1 : Y × Y), ↑(a z.1) * ↑(a z.2) * (v z.1 a_1.1 * (starRingEnd ℂ) (v z.2 a_1.1) * (v z.1 a_1.2 * (starRingEnd ℂ) (v z.2 a_1.2))) ∂ν.prod ν ∂μ.prod μ = ∫ (y : X × X), ∫ (x : Y × Y), ↑(a y.1) * v y.1 x.1 * v y.1 x.2 * (↑(a y.2) * (starRingEnd ℂ) (v y.2 x.1) * (starRingEnd ℂ) (v y.2 x.2)) ∂ν.prod ν ∂μ.prod μ
    congr! 4; /-> x✝¹ : X × X;  x✝ : Y × Y  ⊢ ↑(a x✝¹.1) * ↑(a x✝¹.2) * (v x✝¹.1 x✝.1 * (starRingEnd ℂ) (v x✝¹.2 x✝.1) * (v x✝¹.1 x✝.2 * (starRingEnd ℂ) (v x✝¹.2 x✝.2))) = ↑(a x✝¹.1) * v x✝¹.1 x✝.1 * v x✝¹.1 x✝.2 * (↑(a x✝¹.2) * (starRingEnd ℂ) (v x✝¹.2 x✝.1) * (starRingEnd ℂ) (v x✝¹.2 x✝.2)) -/ ring
  replace reverse : 0 ≤ ⟪1, ∫ x, ∫ y, a x * a y * (γ x y * γ x y) ∂μ ∂μ⟫ := by
    rw [reverse]; /-> ⊢ 0 ≤ ⟪1, ↑(∫ (z : Y × Y), ‖∫ (x : X), ↑(a x) * v x z.1 * v x z.2 ∂μ‖ ^ 2 ∂ν.prod ν)⟫ -/ simpa using by positivity
  simp (disch := exact hasMean) only [← integral_inner] at reverse
  --> reverse : 0 ≤ ∫ (x : X), ∫ (x_1 : X), ⟪1, ↑(a x) * ↑(a x_1) * (γ x x_1 * γ x x_1)⟫ ∂μ ∂μ
  simp only [part]
  --> ⊢ ∫ (x : X), ∫ (y : X), ((a x + a y) * ⟪I, γ x y⟫) ^ 2 ∂μ ∂μ ≤ …
  trans ∫ x,
    ∫ y, a x ^ 2 * ‖γ x y‖ ^ 2 + a y ^ 2 * ‖γ y x‖ ^ 2 - 2 * ⟪1, a x * a y * (γ x y * γ x y)⟫ ∂μ ∂μ
  --> ⊢ … ≤ ∫ (x : X), ∫ (y : X), a x ^ 2 * ‖γ x y‖ ^ 2 + a y ^ 2 * ‖γ y x‖ ^ 2 - 2 * ⟪1, ↑(a x) * ↑(a y) * (γ x y * γ x y)⟫ ∂μ ∂μ
  · refine mean_mono fun x => mean_mono fun y => ?_
    --> x y : X  ⊢ ((a x + a y) * ⟪I, γ x y⟫) ^ 2 ≤ …
    simp [symm y x, Complex.sq_norm, Complex.normSq_apply]
    --> ⊢ ((a x + a y) * (γ x y).im) ^ 2 ≤ a x ^ 2 * ((γ x y).re * (γ x y).re + (γ x y).im * (γ x y).im) + a y ^ 2 * ((γ x y).re * (γ x y).re + (γ x y).im * (γ x y).im) - 2 * (a x * a y * ((γ x y).re * (γ x y).re - (γ x y).im * (γ x y).im))
    linarith [sq_nonneg ((a x - a y) * (γ x y).re)]
  --> ⊢ ∫ (x : X), ∫ (y : X), a x ^ 2 * ‖γ x y‖ ^ 2 + a y ^ 2 * ‖γ y x‖ ^ 2 - 2 * ⟪1, ↑(a x) * ↑(a y) * (γ x y * γ x y)⟫ ∂μ ∂μ ≤ …
  have rows := mean_mono (μ := μ) fun x => mul_le_mul_of_nonneg_left (row x) (sq_nonneg (a x))
  --> rows : ∫ (x : X), a x ^ 2 * ∫ (y : X), ‖γ x y‖ ^ 2 ∂μ ∂μ ≤ ∫ (x : X), a x ^ 2 * (P * ∫ (z : Y), ‖v x z‖ ^ 2 ∂ν) ∂μ
  simp (disch := fun_prop) only [mean_add, mean_sub]
  --> ⊢ ∫ (x : X), ∫ (x_1 : X), a x ^ 2 * ‖γ x x_1‖ ^ 2 ∂μ ∂μ + ∫ (x : X), ∫ (x_1 : X), a x_1 ^ 2 * ‖γ x_1 x‖ ^ 2 ∂μ ∂μ - ∫ (x : X), ∫ (x_1 : X), 2 * ⟪1, ↑(a x) * ↑(a x_1) * (γ x x_1 * γ x x_1)⟫ ∂μ ∂μ ≤ …
  rw [mean_comm (f := fun x y => a y ^ 2 * _)]
  --> ⊢ … + ∫ (y : X), ∫ (x : X), a y ^ 2 * ‖γ y x‖ ^ 2 ∂μ ∂μ - … ≤ …
  simp only [mul_left_comm _ P, integral_const_mul] at rows ⊢
  --> rows : … ≤ P * ∫ (a_1 : X), a a_1 ^ 2 * ∫ (z : Y), ‖v a_1 z‖ ^ 2 ∂ν ∂μ
  --> ⊢ ∫ (x : X), a x ^ 2 * ∫ (a : X), ‖γ x a‖ ^ 2 ∂μ ∂μ + ∫ (x : X), a x ^ 2 * ∫ (a : X), ‖γ x a‖ ^ 2 ∂μ ∂μ - 2 * ∫ (a_1 : X), ∫ (a_2 : X), ⟪1, ↑(a a_1) * ↑(a a_2) * (γ a_1 a_2 * γ a_1 a_2)⟫ ∂μ ∂μ ≤ …
  linarith

/-! ### Hopping fermions -/

variable (μ) in
/-- The operator `1 + K`, applied to each particle in a list. -/
def applyToEach (K : X → X → ℂ) (Φ : (Fin N → X) → ℂ) : List (Fin N) → (Fin N → X) → ℂ :=
  List.foldr (fun i Φ z => Φ z + ∫ y, K (z i) y * Φ (update z i y) ∂μ) Φ

/-- Schrödinger's equation for independent particles. If `G` generates the motion `1 + K` of one,
then its sum over the particles generates that of all. -/
theorem flow_applyToEach {K : ℝ → X → X → ℂ} {G : X → X → ℂ} {Φ : (Fin N → X) → ℂ}
    (flow : ∀ s x y, HasDerivAt (K · x y) (G x y + ∫ r, G x r * K s r y ∂μ) s) {l : List (Fin N)}
    (nodup : l.Nodup) (hΦ : Continuous Φ)
    (hK : Continuous fun p : ℝ × X × X => K p.1 p.2.1 p.2.2 := by fun_prop)
    (hG : Continuous fun p : X × X => G p.1 p.2 := by fun_prop) :
    ∃ Ψ : ℝ → _, (∀ s, applyToEach μ (K s) Φ l = Ψ s) ∧ (Continuous fun p : ℝ × _ => Ψ p.1 p.2) ∧
      ∀ s z, HasDerivAt (Ψ · z) (∑ i ∈ l.toFinset, ∫ y, G (z i) y * Ψ s (update z i y) ∂μ) s := by
  unfold applyToEach
  --> ⊢ ∃ Ψ, (∀ (s : ℝ), List.foldr (fun i Φ z => Φ z + ∫ (y : X), K s (z i) y * Φ (update z i y) ∂μ) Φ l = Ψ s) ∧ …
  induction nodup with
  --> ⊢ ∃ Ψ, (∀ (s : ℝ), List.foldr … Φ [] = Ψ s) ∧ (Continuous fun p => Ψ p.1 p.2) ∧ ∀ (s : ℝ) (z : Fin N → X), HasDerivAt (fun x => Ψ x z) (∑ i ∈ [].toFinset, …) s
  | nil => exact ⟨fun _ => Φ, by simp [hΦ.snd', hasDerivAt_const]⟩
  | @cons i l new _ ih =>
    --> i : Fin N;  new : ∀ a' ∈ l, i ≠ a';  a✝ : List.Pairwise (fun x1 x2 => x1 ≠ x2) l
    --> ih : ∃ Ψ, (∀ (s : ℝ), List.foldr (fun i Φ z => Φ z + ∫ (y : X), K s (z i) y * Φ (update z i y) ∂μ) Φ l = Ψ s) ∧ (Continuous fun p => Ψ p.1 p.2) ∧ ∀ (s : ℝ) (z : Fin N → X), HasDerivAt (fun x => Ψ x z) (∑ i ∈ l.toFinset, ∫ (y : X), G (z i) y * Ψ s (update z i y) ∂μ) s
    --> ⊢ ∃ Ψ, (∀ (s : ℝ), List.foldr … Φ (i :: l) = Ψ s) ∧ (Continuous fun p => Ψ p.1 p.2) ∧ ∀ (s : ℝ) (z : Fin N → X), HasDerivAt (fun x => Ψ x z) (∑ i ∈ (i :: l).toFinset, …) s
    obtain ⟨Ψ, eq, _, ih⟩ := ih
    --> Ψ : ℝ → (Fin N → X) → ℂ
    --> eq : ∀ (s : ℝ), List.foldr (fun i Φ z => Φ z + ∫ (y : X), K s (z i) y * Φ (update z i y) ∂μ) Φ l = Ψ s
    --> left✝ : Continuous fun p => Ψ p.1 p.2
    --> ih : ∀ (s : ℝ) (z : Fin N → X), HasDerivAt (fun x => Ψ x z) (∑ i ∈ l.toFinset, ∫ (y : X), G (z i) y * Ψ s (update z i y) ∂μ) s
    simp only [List.foldr_cons, eq]
    --> ⊢ ∃ Ψ_1, (∀ (s : ℝ), (fun z => Ψ s z + ∫ (y : X), K s (z i) y * Ψ s (update z i y) ∂μ) = Ψ_1 s) ∧ (Continuous fun p => Ψ_1 p.1 p.2) ∧ ∀ (s : ℝ) (z : Fin N → X), HasDerivAt (fun x => Ψ_1 x z) (∑ i ∈ (i :: l).toFinset, ∫ (y : X), G (z i) y * Ψ_1 s (update z i y) ∂μ) s
    refine ⟨_, fun _ => rfl, by fun_prop, fun s z =>
      ((ih s z).fun_add (hasDerivAt_mean
        (fun s y => (flow s (z i) y).fun_mul (ih s (update z i y))) s)).congr_deriv ?_⟩
    --> s : ℝ;  z : Fin N → X
    --> ⊢ ∑ i ∈ l.toFinset, ∫ (y : X), G (z i) y * Ψ s (update z i y) ∂μ + ∫ (x : X), (G (z i) x + ∫ (r : X), G (z i) r * K s r x ∂μ) * Ψ s (update z i x) + K s (z i) x * ∑ i_1 ∈ l.toFinset, ∫ (y : X), G (update z i x i_1) y * Ψ s (update (update z i x) i_1 y) ∂μ ∂μ = ∑ i_1 ∈ (i :: l).toFinset, ∫ (y : X), G (z i_1) y * (Ψ s (update z i_1 y) + ∫ (y_1 : X), K s (update z i_1 y i) y_1 * Ψ s (update (update z i_1 y) i y_1) ∂μ) ∂μ
    rw [List.toFinset_cons, sum_insert (by simpa using fun h => new i h rfl)]
    --> ⊢ … = ∫ (y : X), G (z i) y * (Ψ s (update z i y) + ∫ (y_1 : X), K s (update z i y i) y_1 * Ψ s (update (update z i y) i y_1) ∂μ) ∂μ + ∑ x ∈ l.toFinset, ∫ (y : X), G (z x) y * (Ψ s (update z x y) + ∫ (y_1 : X), K s (update z x y i) y_1 * Ψ s (update (update z x y) i y_1) ∂μ) ∂μ
    simp (disch := fun_prop) only [mul_add, add_mul, mul_sum, mean_add, mean_sum, sum_add_distrib,
      ← integral_const_mul, ← integral_mul_const, update_self, update_idem, mul_assoc]
    rw [add_left_comm, mean_comm]
    -- Different particles commute.
    refine congrArg _ (congrArg _ (sum_congr rfl fun j hj => .trans mean_comm ?_))
    --> j : Fin N;  hj : j ∈ l.toFinset
    --> ⊢ ∫ (y : X), ∫ (x : X), K s (z i) x * (G (update z i x j) y * Ψ s (update (update z i x) j y)) ∂μ ∂μ = ∫ (x : X), ∫ (a : X), G (z j) x * (K s (update z j x i) a * Ψ s (update (update z j x) i a)) ∂μ ∂μ
    have h := new j (List.mem_toFinset.1 hj)
    --> h : i ≠ j
    simp only [update_of_ne h, update_of_ne h.symm, update_comm h, mul_left_comm]

variable [NeZero μ]

/-- **The flux into a window** `f`, through links with the weights `A`, is at most the number of
particles under it, plus a constant. This is the share of particle `i`. -/
theorem IsAntisymmetric.flux_le {Φ : (Fin N → X) → ℂ} (odd : IsAntisymmetric Φ) (i : Fin N)
    {A T : X → X → ℝ} {f : X → ℝ} (le : ∀ x y, (A x y - A y x) ^ 2 ≤ (√(f x) + √(f y)) ^ 2 * T x y)
    (f₀ : ∀ x, 0 ≤ f x) (T₀ : ∀ x y, 0 ≤ T x y) (hΦ : Continuous Φ := by fun_prop)
    (hf : Continuous f := by fun_prop) (hA : Continuous fun p : X × X => A p.1 p.2 := by fun_prop)
    (hT : Continuous fun p : X × X => T p.1 p.2 := by fun_prop) :
    2 * ∫ z, ∫ y, A (z i) y * ⟪Φ z, I * Φ (update z i y)⟫ ∂μ ∂𝐦 ≤
      ∫ z, f (z i) * ‖Φ z‖ ^ 2 ∂𝐦 + (∫ x, ∫ y, T x y ∂μ ∂μ) / (2 * N) * ∫ z, ‖Φ z‖ ^ 2 ∂𝐦 := by
  have currents := mean_current_sq_le (fun x => √(f x)) (odd.pauli (μ := μ) hΦ i) (by positivity)
  -- The current `J` between two places is antisymmetric, so only that part of `A` counts.
  --> currents : ∫ (x : X), ∫ (y : X), ((√(f x) + √(f y)) * ∫ (z : Fin N → X), ⟪Φ (update z i x), I * Φ (update z i y)⟫ ∂Measure.pi fun x => μ) ^ 2 ∂μ ∂μ ≤ 2 * ((μ.real Set.univ * ∫ (z : Fin N → X), ‖Φ z‖ ^ 2 ∂Measure.pi fun x => μ) / ↑N) * ∫ (x : X), √(f x) ^ 2 * ∫ (z : Fin N → X), ‖Φ (update z i x)‖ ^ 2 ∂Measure.pi fun x => μ ∂μ
  obtain ⟨J, _, hJ⟩ : ∃ J : X → X → ℝ, (Continuous fun p : X × X => J p.1 p.2) ∧
      ∀ x y, ∫ z, ⟪Φ (update z i x), I * Φ (update z i y)⟫ ∂𝐦 = J x y :=
    ⟨_, by fun_prop, fun _ _ => rfl⟩
  have back : ∫ x, ∫ y, A y x * J x y ∂μ ∂μ = -∫ x, ∫ y, A x y * J x y ∂μ ∂μ := by
    rw [mean_comm]
    --> ⊢ ∫ (y : X), ∫ (x : X), A y x * J x y ∂μ ∂μ = -∫ (x : X), ∫ (y : X), A x y * J x y ∂μ ∂μ
    simp only [← integral_neg, ← mul_neg, ← hJ]
    --> ⊢ ∫ (y : X), ∫ (x : X), A y x * ∫ (z : Fin N → X), ⟪Φ (update z i x), I * Φ (update z i y)⟫ ∂Measure.pi fun x => μ ∂μ ∂μ = ∫ (a : X), ∫ (a_1 : X), A a a_1 * ∫ (a_2 : Fin N → X), -⟪Φ (update a_2 i a), I * Φ (update a_2 i a_1)⟫ ∂Measure.pi fun x => μ ∂μ ∂μ
    congr! 7; simp; /-> x✝² x✝¹ : X;  x✝ : Fin N → X  ⊢ -((Φ (update x✝ i x✝²)).im * (Φ (update x✝ i x✝¹)).re) + (Φ (update x✝ i x✝²)).re * (Φ (update x✝ i x✝¹)).im = -((Φ (update x✝ i x✝¹)).re * (Φ (update x✝ i x✝²)).im) + (Φ (update x✝ i x✝¹)).im * (Φ (update x✝ i x✝²)).re -/ ring
  have flux : ∫ x, ∫ y, A x y * J x y ∂μ ∂μ =
      μ.real .univ • ∫ z, ∫ y, A (z i) y * ⟪Φ z, I * Φ (update z i y)⟫ ∂μ ∂𝐦 := by
    rw [← mean_update i, mean_comm (μ := 𝐦)]
    --> ⊢ … = ∫ (y : X), ∫ (x : Fin N → X), ∫ (y_1 : X), A (update x i y i) y_1 * ⟪Φ (update x i y), I * Φ (update (update x i y) i y_1)⟫ ∂μ ∂Measure.pi fun x => μ ∂μ
    simp only [← hJ, ← integral_const_mul, update_self, update_idem]
    --> ⊢ ∫ (x : X), ∫ (y : X), ∫ (a : Fin N → X), A x y * ⟪Φ (update a i x), I * Φ (update a i y)⟫ ∂Measure.pi fun x => μ ∂μ ∂μ = ∫ (y : X), ∫ (x : Fin N → X), ∫ (y_1 : X), A y y_1 * ⟪Φ (update x i y), I * Φ (update x i y_1)⟫ ∂μ ∂Measure.pi fun x => μ ∂μ
    congr with x; /-> x : X  ⊢ … = ∫ (x_1 : Fin N → X), ∫ (y : X), A x y * ⟪Φ (update x_1 i x), I * Φ (update x_1 i y)⟫ ∂μ ∂Measure.pi fun x => μ -/ exact mean_comm
  have count : ∫ x, f x * ∫ z, ‖Φ (update z i x)‖ ^ 2 ∂𝐦 ∂μ =
      μ.real .univ • ∫ z, f (z i) * ‖Φ z‖ ^ 2 ∂𝐦 := by
    rw [← mean_update i, mean_comm]; /-> ⊢ … = ∫ (y : X), ∫ (x : Fin N → X), f (update x i y i) * ‖Φ (update x i y)‖ ^ 2 ∂Measure.pi fun x => μ ∂μ -/ simp only [update_self, integral_const_mul]
  -- Now the inequality of Cauchy and Schwarz separates the links from the currents.
  have rows (x) : 0 ≤ ∫ y, T x y ∂μ := integral_nonneg (T₀ x)
  have total : 0 ≤ ∫ x, ∫ y, T x y ∂μ ∂μ := integral_nonneg rows
  have key := sq_mean_le (μ := μ) (g₀ := rows) fun x =>
    sq_mean_le (μ := μ) (g₀ := T₀ x)
      (r := fun y => A x y * J x y - A y x * J x y) (f := fun y => ((√(f x) + √(f y)) * J x y) ^ 2)
      fun y => by linear_combination J x y ^ 2 * le x y
  --> key : (∫ (x : X), ∫ (x_1 : X), A x x_1 * J x x_1 - A x_1 x * J x x_1 ∂μ ∂μ) ^ 2 ≤ (∫ (x : X), ∫ (x_1 : X), ((√(f x) + √(f x_1)) * J x x_1) ^ 2 ∂μ ∂μ) * ∫ (x : X), ∫ (x_1 : X), T x x_1 ∂μ ∂μ
  simp (disch := fun_prop) only [hJ, sq_sqrt (f₀ _), count, mean_sub, back, flux,
    smul_eq_mul] at currents key
  --> currents : ∫ (x : X), ∫ (y : X), ((√(f x) + √(f y)) * J x y) ^ 2 ∂μ ∂μ ≤ … * (μ.real Set.univ * ∫ (z : Fin N → X), f (z i) * ‖Φ z‖ ^ 2 ∂Measure.pi fun x => μ)
  --> key : ((μ.real Set.univ * ∫ (z : Fin N → X), ∫ (y : X), A (z i) y * ⟪Φ z, I * Φ (update z i y)⟫ ∂μ ∂Measure.pi fun x => μ) - -(μ.real Set.univ * ∫ (z : Fin N → X), ∫ (y : X), A (z i) y * ⟪Φ z, I * Φ (update z i y)⟫ ∂μ ∂Measure.pi fun x => μ)) ^ 2 ≤ …
  grw [currents] at key
  --> key : … ≤ 2 * ((μ.real Set.univ * ∫ (z : Fin N → X), ‖Φ z‖ ^ 2 ∂Measure.pi fun x => μ) / ↑N) * (μ.real Set.univ * ∫ (z : Fin N → X), f (z i) * ‖Φ z‖ ^ 2 ∂Measure.pi fun x => μ) * …
  refine two_mul_le_add_of_sq_le_mul (integral_nonneg fun z => mul_nonneg (f₀ _) (sq_nonneg _))
    (by positivity) (le_of_mul_le_mul_left ?_ (pow_pos (measureReal_univ_pos (μ := μ)) 2))
  --> ⊢ μ.real Set.univ ^ 2 * (∫ (z : Fin N → X), … ∂Measure.pi fun x => μ) ^ 2 ≤ μ.real Set.univ ^ 2 * (… * (… * …))
  linear_combination key / 4

/-- **An exponential moment grows slowly**, while fermions hop for a unit time with the amplitudes
`k`, provided that we shrink its exponent by the factor `1 + η`. -/
theorem moment_flow_le {Ψ : ℝ → (Fin (N + 1) → X) → ℂ} {k : X → X → ℝ} {f : X → ℝ} {η : ℝ}
    (flow : ∀ s z, HasDerivAt (Ψ · z) (∑ i, ∫ y, k (z i) y * I * Ψ s (update z i y) ∂μ) s)
    (symm : ∀ x y, k x y = k y x) (odd : ∀ s, IsAntisymmetric (Ψ s)) (hη : 0 < η)
    (range : ∀ x, f x ∈ Set.Icc 0 (5 / 2)) (hΨ : Continuous fun p : ℝ × _ => Ψ p.1 p.2)
    (hk : Continuous fun p : X × X => k p.1 p.2 := by fun_prop) (hf : Continuous f := by fun_prop) :
    ∫ z, exp ((1 + η)⁻¹ * ∑ i, f (z i)) * ‖Ψ 1 z‖ ^ 2 ∂𝐦 ≤
      exp ((∫ x, ∫ y, hopPrice (f x) (f y) * k x y ^ 2 ∂μ ∂μ) / (2 * η)) *
        ∫ z, exp (∑ i, f (z i)) * ‖Ψ 0 z‖ ^ 2 ∂𝐦 := by
  set T := ∫ x, ∫ y, hopPrice (f x) (f y) * k x y ^ 2 ∂μ ∂μ with hT
  -- At the time `s` we divide the exponent by `1 + η s`, which we call `exp t`.
  --> ⊢ … ≤ rexp (T / (2 * η)) * …
  let χ (t z) := exp (exp (-t) * (∑ i, f (z i)) / 2) • Ψ ((exp t - 1) / η) z
  let A (t x y) := exp t ^ 2 / η * k x y * exp (exp (-t) * (f x - f y) / 2)
  have hχ : Continuous fun p : ℝ × _ => χ p.1 p.2 := by fun_prop
  --> hχ : Continuous fun p => χ p.1 p.2
  have clock (t) := ((hasDerivAt_exp t).sub_const 1).div_const η
  -- The moment is the squared norm of `χ`. It rises by the flux, and falls by the number under the
  -- window.
  --> clock : ∀ (t : ℝ), HasDerivAt (fun x => (rexp x - 1) / η) (rexp t / η) t
  have slope (t z) : HasDerivAt (‖χ · z‖ ^ 2)
      (exp (-t) * ∑ i,
        (2 * ∫ y, A t (z i) y * ⟪χ t z, I * χ t (update z i y)⟫ ∂μ - f (z i) * ‖χ t z‖ ^ 2)) t := by
    refine ((((hasDerivAt_neg t).exp.mul_const _).div_const 2).exp.fun_smul
      ((flow _ z).scomp t (clock t))).norm_sq.congr_deriv ?_
    --> ⊢ 2 * ⟪rexp ((rexp (-t) * ∑ i, f (z i)) / 2) • ((fun x => Ψ x z) ∘ fun x => (rexp x - 1) / η) t, rexp ((rexp (-t) * ∑ i, f (z i)) / 2) • (rexp t / η) • ∑ i, ∫ (y : X), ↑(k (z i) y) * I * Ψ ((rexp t - 1) / η) (update z i y) ∂μ + (rexp ((rexp (-t) * ∑ i, f (z i)) / 2) * ((rexp (-t) * -1 * ∑ i, f (z i)) / 2)) • ((fun x => Ψ x z) ∘ fun x => (rexp x - 1) / η) t⟫ = rexp (-t) * …
    have hop (i y) : A t (z i) y * ⟪χ t z, I * χ t (update z i y)⟫ =
        exp t ^ 2 / η * exp (exp (-t) * (∑ i, f (z i)) / 2) *
          ⟪χ t z, k (z i) y * I * Ψ ((exp t - 1) / η) (update z i y)⟫ := by
      generalize χ t z = c
      --> c : ℂ  ⊢ A t (z i) y * ⟪c, I * χ t (update z i y)⟫ = … * ⟪c, …⟫
      simp only [A, χ, apply_update fun _ => f, sum_update_of_mem (mem_univ i), mul_smul_comm,
        sum_eq_add_sum_sdiff_singleton_of_mem (mem_univ i) (f <| z ·), smul_mul_assoc,
        ← Complex.real_smul, real_inner_smul_right, mul_sub, mul_add, sub_div, add_div, exp_add,
        exp_sub]
      --> ⊢ rexp t ^ 2 / η * k (z i) y * (rexp (rexp (-t) * f (z i) / 2) / rexp (rexp (-t) * f y / 2)) * (rexp (rexp (-t) * f y / 2) * rexp ((rexp (-t) * ∑ k ∈ univ \ {i}, f (z k)) / 2) * ⟪c, I * Ψ (rexp t / η - 1 / η) (update z i y)⟫) = rexp t ^ 2 / η * (rexp (rexp (-t) * f (z i) / 2) * rexp ((rexp (-t) * ∑ k ∈ univ \ {i}, f (z k)) / 2)) * (k (z i) y * ⟪c, I * Ψ (rexp t / η - 1 / η) (update z i y)⟫)
      field
    simp (disch := exact hasMean) only [hop, integral_const_mul, integral_inner, sum_sub_distrib,
      ← mul_sum, ← sum_mul, ← inner_sum, ← real_inner_self_eq_norm_sq]
    --> ⊢ … = rexp (-t) * (2 * (rexp t ^ 2 / η * rexp ((rexp (-t) * ∑ i, f (z i)) / 2) * ⟪χ t z, ∑ i, ∫ (x : X), ↑(k (z i) x) * I * Ψ ((rexp t - 1) / η) (update z i x) ∂μ⟫) - (∑ i, f (z i)) * ⟪χ t z, χ t z⟫)
    simp only [χ, comp_apply, inner_add_right, real_inner_smul_right, exp_neg]
    field
  -- The flux exceeds that number by at most a constant, so Gronwall's argument applies.
  have product (t) :=
    ((clock t).mul_const (T / (2 * η))).fun_neg.exp.fun_mul (hasDerivAt_mean (μ := 𝐦) slope t)
  have start : 0 ≤ log (1 + η) := log_nonneg (by linarith)
  have falls := antitoneOn_of_hasDerivWithinAt_nonpos (convex_Ici 0) (by fun_prop)
    (fun t _ => (product t).hasDerivWithinAt) (fun t ht => ?_) Set.self_mem_Ici start start
  --> falls : (fun i => rexp (-((rexp i - 1) / η * (T / (2 * η)))) * ∫ (x : Fin (N + 1) → X), ‖χ i x‖ ^ 2 ∂Measure.pi fun x => μ) (log (1 + η)) ≤ (fun i => rexp (-((rexp i - 1) / η * (T / (2 * η)))) * ∫ (x : Fin (N + 1) → X), ‖χ i x‖ ^ 2 ∂Measure.pi fun x => μ) 0
  · simp only [χ, norm_smul_of_nonneg (exp_nonneg _), mul_pow, sq (exp _), ← exp_add,
      add_halves] at falls
    --> falls : (rexp (-((rexp (log (1 + η)) - 1) / η * (T / (2 * η)))) * ∫ (x : Fin (N + 1) → X), rexp (rexp (-log (1 + η)) * ∑ i, f (x i)) * ‖Ψ ((rexp (log (1 + η)) - 1) / η) x‖ ^ 2 ∂Measure.pi fun x => μ) ≤ rexp (-((rexp 0 - 1) / η * (T / (2 * η)))) * ∫ (x : Fin (N + 1) → X), rexp (rexp (-0) * ∑ i, f (x i)) * ‖Ψ ((rexp 0 - 1) / η) x‖ ^ 2 ∂Measure.pi fun x => μ
    simpa [exp_neg, exp_log (by positivity : 0 < 1 + η), hη.ne', inv_mul_le_iff₀ (exp_pos _)]
      using falls
  --> t : ℝ;  ht : t ∈ interior (Set.Ici 0)
  --> ⊢ ((rexp (-((rexp t - 1) / η * (T / (2 * η)))) * -(rexp t / η * (T / (2 * η))) * ∫ (x : Fin (N + 1) → X), ‖χ t x‖ ^ 2 ∂Measure.pi fun x => μ) + rexp (-((rexp t - 1) / η * (T / (2 * η)))) * ∫ (x : Fin (N + 1) → X), rexp (-t) * ∑ i, (2 * ∫ (y : X), A t (x i) y * ⟪χ t x, I * χ t (update x i y)⟫ ∂μ - f (x i) * ‖χ t x‖ ^ 2) ∂Measure.pi fun x => μ) ≤ 0
  have flux (i) := IsAntisymmetric.flux_le (μ := μ) (Φ := χ t) (A := A t) (f := f)
    (T := fun x y => (exp t / η) ^ 2 * (hopPrice (f x) (f y) * k x y ^ 2))
    (fun i j h z => by simp only [χ, odd _ h, smul_neg, comp_apply, Equiv.sum_comp _ (f <| z ·)]) i
    (fun x y => by
      --> i : Fin (N + 1);  x y : X
      --> ⊢ (A t x y - A t y x) ^ 2 ≤ (√(f x) + √(f y)) ^ 2 * ((rexp t / η) ^ 2 * (hopPrice (f x) (f y) * k x y ^ 2))
      simp only [A, symm y x, ← mul_sub, mul_pow]
      --> ⊢ (rexp t ^ 2 / η) ^ 2 * k x y ^ 2 * (rexp (rexp (-t) * (f x - f y) / 2) - rexp (rexp (-t) * (f y - f x) / 2)) ^ 2 ≤ …
      grw [sq_le_hopPrice (range x) (range y) (by simpa using interior_subset ht), exp_neg]
      --> ⊢ (rexp t ^ 2 / η) ^ 2 * k x y ^ 2 * ((√(f x) + √(f y)) ^ 2 * ((rexp t)⁻¹ ^ 2 * hopPrice (f x) (f y))) ≤ …
      exact le_of_eq (by field))
    (range · |>.1) fun _ _ => by unfold hopPrice; /-> i : Fin (N + 1);  x✝¹ x✝ : X  ⊢ 0 ≤ (rexp t / η) ^ 2 * ((√(f x✝¹) - √(f x✝)) ^ 2 * (1 + 2 / 13 * (f x✝¹ - f x✝) ^ 2) * k x✝¹ x✝ ^ 2) -/ positivity
  --> flux : ∀ (i : Fin (N + 1)), (2 * ∫ (z : Fin (N + 1) → X), ∫ (y : X), A t (z i) y * ⟪χ t z, I * χ t (update z i y)⟫ ∂μ ∂Measure.pi fun x => μ) ≤ (∫ (z : Fin (N + 1) → X), f (z i) * ‖χ t z‖ ^ 2 ∂Measure.pi fun x => μ) + (∫ (x : X), ∫ (y : X), (rexp t / η) ^ 2 * (hopPrice (f x) (f y) * k x y ^ 2) ∂μ ∂μ) / (2 * ↑(N + 1)) * ∫ (z : Fin (N + 1) → X), ‖χ t z‖ ^ 2 ∂Measure.pi fun x => μ
  simp (disch := fun_prop) only [integral_const_mul, mean_sum, mean_sub, ← hT] at flux ⊢
  --> flux : ∀ (i : Fin (N + 1)), … ≤ … + (rexp t / η) ^ 2 * T / (2 * ↑(N + 1)) * …
  --> ⊢ … + … * (rexp (-t) * ∑ x, ((2 * ∫ (a : Fin (N + 1) → X), ∫ (y : X), A t (a x) y * ⟪χ t a, I * χ t (update a x y)⟫ ∂μ ∂Measure.pi fun x => μ) - ∫ (x_1 : Fin (N + 1) → X), f (x_1 x) * ‖χ t x_1‖ ^ 2 ∂Measure.pi fun x => μ)) ≤ 0
  grw [flux]
  --> ⊢ … + … * (rexp (-t) * ∑ x, (((∫ (z : Fin (N + 1) → X), f (z x) * ‖χ t z‖ ^ 2 ∂Measure.pi fun x => μ) + (rexp t / η) ^ 2 * T / (2 * ↑(N + 1)) * ∫ (z : Fin (N + 1) → X), ‖χ t z‖ ^ 2 ∂Measure.pi fun x => μ) - …)) ≤ 0
  simp only [add_sub_cancel_left, sum_const, card_fin, nsmul_eq_mul, exp_neg]
  --> ⊢ ((rexp ((rexp t - 1) / η * (T / (2 * η))))⁻¹ * -(rexp t / η * (T / (2 * η))) * …) + (rexp ((rexp t - 1) / η * (T / (2 * η))))⁻¹ * ((rexp t)⁻¹ * (↑(N + 1) * (… * ∫ (x : Fin (N + 1) → X), ‖χ t x‖ ^ 2 ∂Measure.pi fun x => μ))) ≤ 0
  exact le_of_eq (by field)

end Jellium.Math

end

end Jellium.Math.Operator.Pauli

section Jellium.Math.Operator.Cramer

/-!
# Cramer's rule with approximate solutions

If `h` nearly solves `T h = b`, and `h'` nearly solves `T† h' = a`, they give the minors of a
contraction `T` up to the product of the two errors. No inverse of `T` is needed.

We use this for two distant dipoles, where the solutions for one alone nearly solve the problem of
both.

## Main statements

* `minor_right`: the exact identity, for any `T`.
* `norm_minor_sub_le`: the bounds for a contraction.
-/

open scoped Shortcuts ComplexConjugate ComplexInnerProductSpace

namespace Jellium.Math

variable {H : Type*} [NormedAddCommGroup H] [InnerProductSpace ℂ H] [CompleteSpace H]
  {T : H →L[ℂ] H} {a b a' b' h h' p q : H} {c : ℂ}

/-- `det T ⟨a, T⁻¹ b⟩`. -/
noncomputable def minor (T : H →L[ℂ] H) (a b : H) : ℂ :=
  fredholmDet (T + ketBra b a) - fredholmDet T

theorem minorDet_one (T : H →L[ℂ] H) (a b : Fin 1 → H) : minorDet T a b = minor T (a 0) (b 0) := by
  simp only [minorDet, minor]

variable (hT : HasDet T)
include hT

theorem minor_add_row (a b u : H) : minor (T + ketBra u a) a b = minor T a b := by
  simpa only [minorDet_one] using hT.minorDet_add_row (fun _ : Fin 1 => a) (fun _ => b) u 0

theorem minor_add_col (a b v : H) : minor (T + ketBra b v) a b = minor T a b := by
  simpa only [minorDet_one] using hT.minorDet_add_col (fun _ : Fin 1 => a) (fun _ => b) v 0

/-- Cramer's rule for an approximate solution `h` of `T h = b`. It needs no inverse of `T`. -/
theorem minor_right (e : T h = b + q + c • b') (a : H) :
    minor T a b + minor T a q + c * minor T a b' = fredholmDet T * ⟪a, h⟫ := by
  have add (u v : H) : minor T a (u + v) = minor T a u + minor T a v := by
    rw [← minor_add_row hT a v u, minor, minor, minor, sub_add_sub_cancel', add_assoc,
      show ketBra (u + v) a = ketBra u a + ketBra v a from
        ContinuousLinearMap.ext fun _ => smul_add _ u v]
  have h₁ := hT.minorDet_apply (fun _ : Fin 1 => a) fun _ => h
  --> h₁ : (minorDet T (fun x => a) fun j => T h) = fredholmDet T * (Matrix.of fun i j => ⟪a, h⟫).det
  have h₂ := hT.minorDet_add_smul_ketBra ![] ![] c b' a
  --> h₂ : minorDet (T + c • ketBra b' a) ![] ![] = minorDet T ![] ![] + c * (minorDet (T + ketBra b' a) ![] ![] - minorDet T ![] ![])
  rw [minorDet_one, Matrix.det_fin_one, Matrix.of_apply, e, add, add] at h₁
  --> h₁ : minor T a b + minor T a q + minor T a (c • b') = fredholmDet T * ⟪a, h⟫
  simp only [minorDet, minor, smul_ketBra] at h₁ h₂ ⊢
  --> h₁ : fredholmDet (T + ketBra b a) - fredholmDet T + (fredholmDet (T + ketBra q a) - fredholmDet T) + (fredholmDet (T + ketBra (c • b') a) - fredholmDet T) = fredholmDet T * ⟪a, h⟫
  --> h₂ : fredholmDet (T + ketBra (c • b') a) = fredholmDet T + c * (fredholmDet (T + ketBra b' a) - fredholmDet T)
  --> ⊢ fredholmDet (T + ketBra b a) - fredholmDet T + (fredholmDet (T + ketBra q a) - fredholmDet T) + c * (fredholmDet (T + ketBra b' a) - fredholmDet T) = fredholmDet T * ⟪a, h⟫
  linear_combination h₁ - h₂

/-- Cramer's rule for an approximate solution `h'` of the adjoint equation. -/
theorem minor_left (e : star T h' = a + p + c • a') (b : H) :
    minor T a b + minor T p b + conj c * minor T a' b = fredholmDet T * ⟪h', b⟫ := by
  have h (a : H) := hT.minorDet_star (fun _ : Fin 1 => a) fun _ => b
  --> h : ∀ (a : H), (minorDet (star T) (fun x => b) fun x => a) = (starRingEnd ℂ) (minorDet T (fun x => a) fun x => b)
  simp only [minorDet_one] at h
  --> h : ∀ (a : H), minor (star T) b a = (starRingEnd ℂ) (minor T a b)
  simpa only [h, hT.fredholmDet_star, map_add, map_mul, Complex.conj_conj, inner_conj_symm] using
    congrArg conj (minor_right hT.star e b)

variable (h₁ : ∀ x, ‖T x‖ ≤ ‖x‖)
include h₁

theorem norm_minor_le (a b : H) : ‖minor T a b‖ ≤ ‖a‖ * ‖b‖ := by
  simpa [minorDet_one] using hT.norm_minorDet_le h₁ ![a] ![b]

/-- The errors of the minors of orders 1 and 2, in terms of the residuals `p` and `q`. The last
bound includes the exchange term. -/
theorem norm_minor_sub_le (e : T h = b + q) (e' : star T h' = a + p) (a' b' : H) :
    ‖minor T a b - fredholmDet T * ⟪a, h⟫‖ ≤ ‖a‖ * ‖q‖ ∧
    ‖minor T a b - fredholmDet T * (⟪a, h⟫ - ⟪h', q⟫)‖ ≤ ‖p‖ * ‖q‖ ∧
    ‖minor (T + ketBra b' a') a b - minor T a b - minor T a' b' * (⟪a, h⟫ - ⟪h', q⟫)‖ ≤
      (‖p‖ * ‖b'‖ + ‖⟪h', b'⟫‖) * (‖q‖ * ‖a'‖ + ‖⟪a', h⟫‖) := by
  -- Use Cramer's rule on both sides, with and without the second source.
  have r := minor_right hT (c := 0) (b' := b') (e.trans (by rw [zero_smul, add_zero])) a
  --> r : minor T a b + minor T a q + 0 * minor T a b' = fredholmDet T * ⟪a, h⟫
  have l := minor_left hT (c := 0) (a' := a') (e'.trans (by rw [zero_smul, add_zero]))
  --> l : ∀ (b : H), minor T a b + minor T p b + (starRingEnd ℂ) 0 * minor T a' b = fredholmDet T * ⟪h', b⟫
  have r' := minor_right (hT.add_ketBra b' a') (h := h) (by rw [add_apply, e, ketBra_apply]) a
  --> r' : minor (T + ketBra b' a') a b + minor (T + ketBra b' a') a q + ⟪a', h⟫ * minor (T + ketBra b' a') a b' = fredholmDet (T + ketBra b' a') * ⟪a, h⟫
  have l' := minor_left (hT.add_ketBra b' a') (h' := h')
    (by rw [star_add, add_apply, e', star_ketBra, ketBra_apply]) q
  --> l' : minor (T + ketBra b' a') a q + minor (T + ketBra b' a') p q + (starRingEnd ℂ) ⟪b', h'⟫ * minor (T + ketBra b' a') a' q = fredholmDet (T + ketBra b' a') * ⟪h', q⟫
  simp only [map_zero, minor_add_row hT, minor_add_col hT, inner_conj_symm] at l r' l'
  -- Hadamard's inequality bounds the minors that are left.
  --> l : ∀ (b : H), minor T a b + minor T p b + 0 * minor T a' b = fredholmDet T * ⟪h', b⟫
  --> r' : … + ⟪a', h⟫ * minor T a b' = …;  l' : … + ⟪h', b'⟫ * minor T a' q = …
  have one := norm_minor_le hT h₁
  --> one : ∀ (a b : H), ‖minor T a b‖ ≤ ‖a‖ * ‖b‖
  have two : ‖minor (T + ketBra b' a') p q - minor T p q‖ ≤ ‖a'‖ * ‖b'‖ * (‖p‖ * ‖q‖) := by
    simpa [minorDet, minor] using hT.norm_minorDet_le h₁ ![a', p] ![b', q]
  refine ⟨(norm_sub_rev _ _).trans_le ((congrArg norm ?_).trans_le (one a q)),
    (congrArg norm ?_).trans_le (one p q),
    (congrArg norm ?_).trans_le ((norm_add_le_of_le
      (norm_add_le_of_le two (norm_mul_le_of_le (le_refl ‖⟪h', b'⟫‖) (one a' q)))
      (norm_mul_le_of_le (le_refl ‖⟪a', h⟫‖) (norm_sub_le_of_le (one p b')
        (norm_mul_le_of_le (hT.norm_fredholmDet_le_one h₁) (le_refl ‖⟪h', b'⟫‖))))).trans_eq
      (by ring))⟩
  --> ⊢ fredholmDet T * ⟪a, h⟫ - minor T a b = minor T a q
  · linear_combination -r
  --> ⊢ minor T a b - fredholmDet T * (⟪a, h⟫ - ⟪h', q⟫) = minor T p q
  · linear_combination r - l q
  --> ⊢ … = minor (T + ketBra b' a') p q - minor T p q + ⟪h', b'⟫ * minor T a' q + ⟪a', h⟫ * (minor T p b' - fredholmDet T * ⟪h', b'⟫)
  · rw [minor.eq_1 T a' b']; /-> ⊢ … - (fredholmDet (T + ketBra b' a') - fredholmDet T) * (⟪a, h⟫ - ⟪h', q⟫) = … -/ linear_combination r' - l' - r + l q - ⟪a', h⟫ * l b'

end Jellium.Math

end Jellium.Math.Operator.Cramer

section Jellium.Math.Operator.Hadamard

/-!
# Minors of a dominated operator

If the positive operators `S` and `S'` dominate `T` from the two sides, dividing by their square
roots makes `T` a contraction. So a minor of `T` is bounded by their determinants, and by
`⟪b, S⁻¹ b⟫` for the vectors of its border. We need no exact root: one step of Newton's method turns
any guess into an upper bound for it.

A minor with the *border* `a, b` is `det T * det ⟪a i, T⁻¹ (b j)⟫`, if `T` has an inverse. The
density matrices of a kicked sea are of this form.

## Main statements

* `Dominate.shrinks` bounds the determinant of a positive operator.
* `Dominate.norm_minorDet_le_sqrt` bounds the minors.
-/

open Real Finset
open scoped Shortcuts ComplexInnerProductSpace

namespace Jellium.Math

variable {H : Type*} [NormedAddCommGroup H] [InnerProductSpace ℂ H] {G G' R S T : H →L[ℂ] H} {b : H}
  {k : ℕ} {β μ Λ Λ' : ℝ}

/-- `⟪b, S⁻¹ b⟫ ≤ β`, said without the inverse. -/
def InverseLe (S : H →L[ℂ] H) (b : H) (β : ℝ) : Prop := ∀ x, 2 * ⟪b, x⟫.re ≤ β + ⟪x, S x⟫.re

theorem inverseLe_of_le (h : ∀ x, exp (-μ) * ‖x‖ ^ 2 ≤ ⟪x, S x⟫.re) (hb : ‖b‖ ^ 2 ≤ β) :
    InverseLe S b (exp μ * β) := fun x => by
  --> ⊢ 2 * ⟪b, x⟫.re ≤ rexp μ * β + ⟪x, S x⟫.re
  grw [← h, ← hb, Complex.re_le_norm, norm_inner_le_norm, exp_neg, ← mul_assoc]
  --> ⊢ 2 * ‖b‖ * ‖x‖ ≤ rexp μ * ‖b‖ ^ 2 + (rexp μ)⁻¹ * ‖x‖ ^ 2
  exact two_mul_le_add_mul_sq (exp_pos μ)

theorem re_inner_one_add (G : H →L[ℂ] H) (x : H) : ⟪x, (1 + G) x⟫.re = ‖x‖ ^ 2 + ⟪x, G x⟫.re := by
  rw [add_apply, inner_add_right, ← inner_self_eq_norm_sq (𝕜 := ℂ)]; /-> ⊢ (⟪x, 1 x⟫ + ⟪x, G x⟫).re = RCLike.re ⟪x, x⟫ + ⟪x, G x⟫.re -/ rfl

variable [CompleteSpace H]

/-- A change of variables brings the form of `S` below the squared norm, and shrinks volumes by at
most `exp Λ`. For a positive `S`, this says that `det S ≤ exp Λ`. -/
def Shrinks (S : H →L[ℂ] H) (Λ : ℝ) : Prop :=
  ∃ R, HasDet R ∧ 1 ≤ exp (Λ / 2) * ‖fredholmDet R‖ ∧ ∀ x, ⟪R x, S (R x)⟫.re ≤ ‖x‖ ^ 2

/-- **Newton's step.** Any guess `R` for the inverse root of `S = 1 + G` gives
`log det S ≤ tr (R† S R - 1) - 2 log |det R|`. -/
theorem Dominate.shrinks (h : Dominate G G (1 + G)) (hG : IsTraceClass G) (hR : HasDet R)
    (e : ‖fredholmDet R‖ = exp β) (le : (trace (star R * ((1 + G) * R) - 1)).re - 2 * β ≤ Λ) :
    Shrinks (1 + G) Λ := by
  have hK := (hR.star.mul ((HasDet.one.add hG).mul hR)).sub_one.smul 2⁻¹
  --> hK : IsTraceClass (2⁻¹ • (star R * ((1 + G) * R) - 1))
  have tr := congrArg Complex.re (trace_smul 2⁻¹ (star R * ((1 + G) * R) - 1))
  --> tr : (trace (2⁻¹ • (star R * ((1 + G) * R) - 1))).re = (2⁻¹ * trace (star R * ((1 + G) * R) - 1)).re
  simp only [Dominate, ← re_inner_one_add] at h
  --> h : ∀ (v w : H), 2 * ‖⟪v, (1 + G) w⟫‖ ≤ ⟪v, (1 + G) v⟫.re + ⟪w, (1 + G) w⟫.re
  generalize 1 + G = S at *
  -- `1 + K` is the mean of `1` and `R⋆ S R`. Its trace bounds its determinant.
  --> S : H →L[ℂ] H;  le : (trace (star R * (S * R) - 1)).re - 2 * β ≤ Λ
  --> hK : IsTraceClass (2⁻¹ • (star R * (S * R) - 1))
  --> tr : (trace (2⁻¹ • (star R * (S * R) - 1))).re = (2⁻¹ * trace (star R * (S * R) - 1)).re
  --> h : ∀ (v w : H), 2 * ‖⟪v, S w⟫‖ ≤ ⟪v, S v⟫.re + ⟪w, S w⟫.re  ⊢ Shrinks S Λ
  have mean (v w) : ⟪v, (1 + (2⁻¹ : ℂ) • (star R * (S * R) - 1)) w⟫ =
      (⟪v, w⟫ + ⟪R v, S (R w)⟫) / 2 := by
    simp only [add_apply, smul_apply, sub_apply, one_apply_eq_self, mul_apply_eq_comp,
      inner_add_right, inner_smul_right, inner_sub_right, inner_star_apply]
    --> ⊢ ⟪v, w⟫ + 2⁻¹ * (⟪R v, S (R w)⟫ - ⟪v, w⟫) = (⟪v, w⟫ + ⟪R v, S (R w)⟫) / 2
    ring
  generalize (2⁻¹ : ℂ) • (star R * (S * R) - 1) = K at *
  --> K : H →L[ℂ] H;  hK : IsTraceClass K;  tr : (trace K).re = (2⁻¹ * trace (star R * (S * R) - 1)).re
  --> mean : ∀ (v w : H), ⟪v, (1 + K) w⟫ = (⟪v, w⟫ + ⟪R v, S (R w)⟫) / 2
  have form (v) : ⟪v, (1 + K) v⟫.re = (‖v‖ ^ 2 + ⟪R v, S (R v)⟫.re) / 2 := by
    rw [mean, Complex.div_ofNat_re, ← inner_self_eq_norm_sq (𝕜 := ℂ)]; /-> ⊢ (⟪v, v⟫ + ⟪R v, S (R v)⟫).re / 2 = (RCLike.re ⟪v, v⟫ + ⟪R v, S (R v)⟫.re) / 2 -/ rfl
  have det := (Dominate.detLe (fun v w => by
    --> v w : H  ⊢ 2 * ‖⟪v, (1 + K) w⟫‖ ≤ ‖v‖ ^ 2 + ⟪v, K v⟫.re + (‖w‖ ^ 2 + ⟪w, K w⟫.re)
    grw [← re_inner_one_add, ← re_inner_one_add, form, form, mean, norm_div, norm_add_le,
      Complex.norm_two]
    --> ⊢ 2 * ((‖⟪v, w⟫‖ + ‖⟪R v, S (R w)⟫‖) / 2) ≤ (‖v‖ ^ 2 + ⟪R v, S (R v)⟫.re) / 2 + (‖w‖ ^ 2 + ⟪R w, S (R w)⟫.re) / 2
    linarith [two_mul_norm_inner_le v w, h (R v) (R w)]) (HasDet.one.add hK) hK hK).norm_le
  -- It is at least one half, so we can divide `R` by it.
  --> det : ‖fredholmDet (1 + K)‖ ≤ rexp (((trace K).re + (trace K).re) / 2)
  obtain ⟨V, inv⟩ := ((1 + K).isUnit_of_forall_le_norm_inner_map (c := 2⁻¹) (by simp) fun v => by
    --> v : H  ⊢ ‖v‖ ^ 2 * ↑2⁻¹ ≤ ‖⟪(1 + K) v, v⟫‖
    grw [norm_inner_symm, ← Complex.re_le_norm, form]
    --> ⊢ ‖v‖ ^ 2 * ↑2⁻¹ ≤ (‖v‖ ^ 2 + ⟪R v, S (R v)⟫.re) / 2
    push_cast
    --> ⊢ ‖v‖ ^ 2 * 2⁻¹ ≤ (‖v‖ ^ 2 + ⟪R v, S (R v)⟫.re) / 2
    linarith [h (R v) (R v), norm_nonneg ⟪R v, S (R v)⟫]).exists_right_inv
  --> V : H →L[ℂ] H;  inv : (1 + K) * V = 1
  have hV : HasDet V := eq_sub_of_add_eq (one_add_mul K V ▸ inv) ▸ HasDet.one.sub (hK.mul_right V)
  refine ⟨R * V, hR.mul hV, ?_, fun x => ?_⟩
  --> ⊢ 1 ≤ rexp (Λ / 2) * ‖fredholmDet (R * V)‖
  · grw [← norm_one (α := ℂ), ← fredholmDet_one (H := H), ← inv, hR.fredholmDet_mul hV,
      (HasDet.one.add hK).fredholmDet_mul hV, norm_mul, norm_mul, det, e, ← mul_assoc, ← exp_add]
    --> ⊢ rexp (((trace K).re + (trace K).re) / 2) * ‖fredholmDet V‖ ≤ rexp (Λ / 2 + β) * ‖fredholmDet V‖
    rw [inv_mul_eq_div, Complex.div_ofNat_re] at tr
    --> tr : (trace K).re = (trace (star R * (S * R) - 1)).re / 2
    gcongr
    --> ⊢ ((trace K).re + (trace K).re) / 2 ≤ Λ / 2 + β
    linarith
  --> x : H  ⊢ ⟪(R * V) x, S ((R * V) x)⟫.re ≤ ‖x‖ ^ 2
  · have := form (V x)
    --> this : ⟪V x, (1 + K) (V x)⟫.re = (‖V x‖ ^ 2 + ⟪R (V x), S (R (V x))⟫.re) / 2
    rw [← mul_apply_eq_comp, inv, one_apply_eq_self] at this
    --> this : ⟪V x, x⟫.re = (‖V x‖ ^ 2 + ⟪R (V x), S (R (V x))⟫.re) / 2
    rw [mul_apply_eq_comp]
    --> ⊢ ⟪R (V x), S (R (V x))⟫.re ≤ ‖x‖ ^ 2
    linarith [two_mul_norm_inner_le (V x) x, ⟪V x, x⟫.re_le_norm]

/-- **Hadamard's inequality for minors.** -/
theorem Dominate.norm_minorDet_le_sqrt {α β : Fin k → ℝ} {a b : Fin k → H} (h : Dominate G G' T)
    (hT : HasDet T) (hb : ∀ j, InverseLe (1 + G) (b j) (β j))
    (ha : ∀ j, InverseLe (1 + G') (a j) (α j)) :
    Shrinks (1 + G) Λ → Shrinks (1 + G') Λ' →
    ‖minorDet T a b‖ ≤ exp (Λ / 2 + Λ' / 2) * ∏ j, √(α j) * √(β j) := by
  rintro ⟨R, hR, det, le⟩ ⟨R', hR', det', le'⟩
  -- Change the variables on one side, and pass to the adjoint. Doing so twice leaves a contraction.
  --> R : H →L[ℂ] H;  hR : HasDet R;  det : 1 ≤ rexp (Λ / 2) * ‖fredholmDet R‖
  --> le : ∀ (x : H), ⟪R x, (1 + G) (R x)⟫.re ≤ ‖x‖ ^ 2;  R' : H →L[ℂ] H;  hR' : HasDet R'
  --> det' : 1 ≤ rexp (Λ' / 2) * ‖fredholmDet R'‖;  le' : ∀ (x : H), ⟪R' x, (1 + G') (R' x)⟫.re ≤ ‖x‖ ^ 2
  have side {Λ : ℝ} {R T : H →L[ℂ] H} (hR : HasDet R) (det : 1 ≤ exp (Λ / 2) * ‖fredholmDet R‖)
      (hT : HasDet T) (a b : Fin k → H) : ‖minorDet T a b‖ ≤
        exp (Λ / 2) * ‖minorDet (star (star R * T)) (fun j => star R (b j)) a‖ := by
    rw [(hR.star.mul hT).minorDet_star, Complex.norm_conj, hT.minorDet_mul _ _ hR.star,
      hR.fredholmDet_star, norm_mul, Complex.norm_conj, ← mul_assoc]
    --> ⊢ ‖minorDet T a b‖ ≤ rexp (Λ / 2) * ‖fredholmDet R‖ * ‖minorDet T a b‖
    exact le_mul_of_one_le_left (norm_nonneg _) det
  have square (R : H →L[ℂ] H) (x) : ⟪R (star R x), x⟫ = (‖star R x‖ ^ 2 : ℝ) := by
    rw [← inner_star_apply, inner_self_eq_norm_sq_to_K]; /-> ⊢ ↑‖(star R) x‖ ^ 2 = ↑(‖(star R) x‖ ^ 2) -/ simp
  have hole (R : H →L[ℂ] H) (x) : ⟪x, R (star R x)⟫.re = ‖star R x‖ ^ 2 := by
    rw [← inner_conj_symm, square]; /-> ⊢ ((starRingEnd ℂ) ↑(‖(star R) x‖ ^ 2)).re = ‖(star R) x‖ ^ 2 -/ rfl
  have hC := (hR.star.mul hT).star
  --> hC : HasDet (star (star R * T))
  grw [side hR det hT, side hR' det' hC, ← mul_assoc, ← exp_add,
    (hR'.star.mul hC).star.norm_minorDet_le fun x => ?_]
  --> ⊢ rexp (Λ / 2 + Λ' / 2) * ∏ j, ‖(star R') (a j)‖ * ‖(star R) (b j)‖ ≤ …
  · gcongr with j <;> apply le_sqrt_of_sq_le
    --> j : Fin k;  a✝ : j ∈ univ  ⊢ ‖(star R') (a j)‖ ^ 2 ≤ α j
    · linarith [ha j (R' (star R' (a j))), hole R' (a j), le' (star R' (a j))]
    --> j : Fin k;  a✝ : j ∈ univ  ⊢ ‖(star R) (b j)‖ ^ 2 ≤ β j
    · linarith [hb j (R (star R (b j))), hole R (b j), le (star R (b j))]
  --> x : H  ⊢ ‖(star (star R' * star (star R * T))) x‖ ≤ ‖x‖
  · have := h (R (star R (T (R' x)))) (R' x)
    --> this : 2 * ‖⟪R ((star R) (T (R' x))), T (R' x)⟫‖ ≤ ‖R ((star R) (T (R' x)))‖ ^ 2 + ⟪R ((star R) (T (R' x))), G (R ((star R) (T (R' x))))⟫.re + (‖R' x‖ ^ 2 + ⟪R' x, G' (R' x)⟫.re)
    grw [← re_inner_one_add, ← re_inner_one_add, le, le', square, Complex.norm_real, norm_pow,
      norm_norm] at this
    --> this : 2 * ‖(star R) (T (R' x))‖ ^ 2 ≤ ‖(star R) (T (R' x))‖ ^ 2 + ‖x‖ ^ 2
    simp only [star_mul, star_star, mul_apply_eq_comp]
    --> ⊢ ‖(star R) (T (R' x))‖ ≤ ‖x‖
    exact le_of_sq_le_sq (by linarith) (norm_nonneg x)

/-- The case of equal bounds on the two sides. -/
theorem Dominate.norm_minorDet_le {β : Fin k → ℝ} {a b : Fin k → H} (h : Dominate G G' T)
    (hT : HasDet T) (hb : ∀ j, InverseLe (1 + G) (b j) (β j))
    (ha : ∀ j, InverseLe (1 + G') (a j) (β j)) (hG : Shrinks (1 + G) Λ) (hG' : Shrinks (1 + G') Λ) :
    ‖minorDet T a b‖ ≤ exp Λ * ∏ j, β j := by
  have pos (j) : 0 ≤ β j := by simpa using hb j 0
  simpa only [add_halves, mul_self_sqrt (pos _)] using h.norm_minorDet_le_sqrt hT hb ha hG hG'

end Jellium.Math

end Jellium.Math.Operator.Hadamard

section Jellium.Math.Operator.KnownColumns

/-!
# Minors with nearly known columns

Let the positive operator `S` dominate `T`. If `T h` is close to a column of the border, Cramer's
rule replaces that column by the small difference, at the price of some overlaps with `h`.
Hadamard's inequality then bounds all the terms, and `T` need not be invertible. Where `S` is small
on a vector of the border, we raise it there, at the price of a larger trace.

The *border* of the minor `det T * det ⟪a i, T⁻¹ (b j)⟫` consists of the rows `a i` and the columns
`b j`. For us they are the holes at the dipoles' ends, `T = T[w]` for a complex kick `w`, and
`S = T[|w|]`.

## Main statements

* `TraceDominates.norm_minorDet_le`: Hadamard's inequality with a weight.
* `TraceDominates.norm_minor_le` and `TraceDominates.norm_doubleMinor_le`: the better bounds for
  nearly known columns.
-/

open Real Finset
open scoped Shortcuts ComplexInnerProductSpace

namespace Jellium.Math

variable {H : Type*} [NormedAddCommGroup H] [InnerProductSpace ℂ H] {G S T : H →L[ℂ] H}
  {a a' b b' h h' : H} {α α' β β' μ Λ : ℝ}

/-! ### The cost of one vector -/

/-- The norm of `S ^ (-1 / 2) b` is at most `β`. -/
def DualLe (S : H →L[ℂ] H) (b : H) (β : ℝ) : Prop := 0 ≤ β ∧ ∀ x, ‖⟪x, b⟫‖ ≤ β * √⟪x, S x⟫.re

theorem DualLe.mono (h : DualLe S b β) (le : β ≤ β') : DualLe S b β' :=
  ⟨h.1.trans le, fun x => by grw [h.2, le]⟩

theorem DualLe.add (h : DualLe S b β) (h' : DualLe S b' β') : DualLe S (b + b') (β + β') :=
  ⟨add_nonneg h.1 h'.1, fun x => by grw [inner_add_right, norm_add_le, h.2, h'.2, add_mul]⟩

theorem DualLe.sub (h : DualLe S b β) (h' : DualLe S b' β') : DualLe S (b - b') (β + β') :=
  ⟨add_nonneg h.1 h'.1, fun x => by grw [inner_sub_right, norm_sub_le, h.2, h'.2, add_mul]⟩

theorem dualLe_of_le (h : ∀ x, exp (-μ) * ‖x‖ ^ 2 ≤ ⟪x, S x⟫.re) (hb : exp (μ / 2) * ‖b‖ ≤ β) :
    DualLe S b β :=
  ⟨le_trans (by positivity) hb, fun x => by
    --> ⊢ ‖⟪x, b⟫‖ ≤ β * √⟪x, S x⟫.re
    grw [← hb, ← h, norm_inner_le_norm, sqrt_mul (exp_nonneg _), ← exp_half, mul_mul_mul_comm,
      ← exp_add]
    --> ⊢ ‖x‖ * ‖b‖ ≤ rexp (μ / 2 + -μ / 2) * (‖b‖ * √(‖x‖ ^ 2))
    simp [neg_div, mul_comm]⟩

/-- In the border of a minor, the vector `b` costs at most the factor `β`. To that end we may add
`|e⟩⟨e|` to the weight. -/
def BorderCostLe (S : H →L[ℂ] H) (b : H) (β : ℝ) : Prop :=
  ∃ (e : H) (α : ℝ), √α * exp (‖e‖ ^ 2 / 2) ≤ β ∧
    ∀ x, 0 ≤ ⟪x, S x⟫.re → 2 * ‖⟪x, b⟫‖ ≤ α + (⟪x, S x⟫.re + ‖⟪e, x⟫‖ ^ 2)

theorem BorderCostLe.nonneg : BorderCostLe S b β → 0 ≤ β :=
  fun ⟨_, _, h, _⟩ => le_trans (by positivity) h

theorem DualLe.borderCostLe (h : DualLe S b β) : BorderCostLe S b β :=
  ⟨0, β ^ 2, by simp [h.1],
    fun x pos => by grw [h.2, ← mul_assoc, two_mul_le_add_sq, sq_sqrt pos]; /-> ⊢ β ^ 2 + ⟪x, S x⟫.re ≤ β ^ 2 + (⟪x, S x⟫.re + ‖⟪0, x⟫‖ ^ 2) -/ simp⟩

/-- With the best multiple of `b` for `e`, the cost is at most 1.65 times its plain norm. The
polynomial is an upper bound for `exp ((1 - (α / β)²) / 2)`. -/
theorem DualLe.borderCostLe_of_le (h : DualLe S b β) (pos : 0 < α) (hb : ‖b‖ ≤ α) (le : α ≤ β) :
    BorderCostLe S b (α * (1.65 - (α / β) ^ 2 * (0.8 - 0.15 * (α / β) ^ 2))) := by
  have β₀ := pos.trans_le le
  --> β₀ : 0 < β
  obtain ⟨t, ht⟩ : ∃ t : ℝ, t ^ 2 = 1 - (α / β) ^ 2 :=
    ⟨_, sq_sqrt (by grw [(div_le_one β₀).2 le]; /-> ⊢ 0 ≤ 1 - 1 ^ 2 -/ simp)⟩
  have one : t ^ 2 ≤ 1 := by linarith [sq_nonneg (α / β)]
  refine ⟨(t / α : ℂ) • b, α ^ 2, ?_, fun x form => ?_⟩
  --> ⊢ √(α ^ 2) * rexp (‖(↑t / ↑α) • b‖ ^ 2 / 2) ≤ α * (1.65 - (α / β) ^ 2 * (0.8 - 0.15 * (α / β) ^ 2))
  · grw [sqrt_sq pos.le, norm_smul, hb, show (α / β) ^ 2 = 1 - t ^ 2 by linarith]
    --> ⊢ α * rexp ((‖↑t / ↑α‖ * α) ^ 2 / 2) ≤ α * (1.65 - (1 - t ^ 2) * (0.8 - 0.15 * (1 - t ^ 2)))
    simp only [norm_div, Complex.norm_real, norm_eq_abs, abs_of_pos pos, div_mul_cancel₀ _ pos.ne',
      sq_abs]
    --> ⊢ α * rexp (t ^ 2 / 2) ≤ α * (1.65 - (1 - t ^ 2) * (0.8 - 0.15 * (1 - t ^ 2)))
    grw [exp_bound' (n := 4) (by positivity) (by linarith) (by simp)]
    --> ⊢ α * (∑ m ∈ range 4, (t ^ 2 / 2) ^ m / ↑m.factorial + (t ^ 2 / 2) ^ 4 * (↑4 + 1) / (↑(Nat.factorial 4) * ↑4)) ≤ …
    gcongr
    --> ⊢ … + … ≤ 1.65 - …
    norm_num [sum_range_succ]
    --> ⊢ 1 + t ^ 2 / 2 + (t ^ 2 / 2) ^ 2 / 2 + (t ^ 2 / 2) ^ 3 / 6 + (t ^ 2 / 2) ^ 4 * 5 / 96 ≤ 33 / 20 - (1 - t ^ 2) * (4 / 5 - 3 / 20 * (1 - t ^ 2))
    have pos := sq_nonneg t
    --> pos : 0 ≤ t ^ 2
    generalize t ^ 2 = s at one pos
    --> s : ℝ;  one : s ≤ 1;  pos : 0 ≤ s
    --> ⊢ 1 + s / 2 + (s / 2) ^ 2 / 2 + (s / 2) ^ 3 / 6 + (s / 2) ^ 4 * 5 / 96 ≤ 33 / 20 - (1 - s) * (4 / 5 - 3 / 20 * (1 - s))
    linear_combination (1 / 40 * s ^ 2 + 1 / 240 * s ^ 3) * one + 7 / 7680 * s ^ 3 * pos
  --> x : H;  form : 0 ≤ ⟪x, S x⟫.re  ⊢ 2 * ‖⟪x, b⟫‖ ≤ α ^ 2 + (⟪x, S x⟫.re + ‖⟪(↑t / ↑α) • b, x⟫‖ ^ 2)
  · grw [← sq_sqrt form, ← (div_le_iff₀' β₀).2 (h.2 x), inner_smul_left, norm_mul,
      norm_inner_symm b]
    --> ⊢ 2 * ‖⟪x, b⟫‖ ≤ α ^ 2 + ((‖⟪x, b⟫‖ / β) ^ 2 + (‖(starRingEnd ℂ) (↑t / ↑α)‖ * ‖⟪x, b⟫‖) ^ 2)
    convert two_mul_le_add_sq α (‖⟪x, b⟫‖ / α) using 1 <;> simp [mul_pow, div_pow, ht, field]

variable [CompleteSpace H]

/-! ### Bounds on minors -/

/-- The trace bounds the logarithm of the determinant. -/
theorem shrinks_of_trace (h : Dominate G G (1 + G)) (hG : IsTraceClass G) (le : (trace G).re ≤ Λ) :
    Shrinks (1 + G) Λ :=
  h.shrinks (β := 0) hG .one (by simp [fredholmDet_one]) (by simpa)

/-- The positive operator `1 + G` dominates `T`, and the trace of `G` is at most `Λ`. -/
structure TraceDominates (G T : H →L[ℂ] H) (Λ : ℝ) : Prop where
  hasDet : HasDet T
  dominate : Dominate G G T
  self : Dominate G G (1 + G)
  traceClass : IsTraceClass G
  trace_le : (trace G).re ≤ Λ

namespace TraceDominates

variable (W : TraceDominates G T Λ)
include W

/-- A larger weight, which controls all the vectors on one side of a border. -/
theorem exists_raised {k : ℕ} {b : Fin k → H} {β : Fin k → ℝ}
    (h : ∀ j, BorderCostLe (1 + G) (b j) (β j)) :
    ∃ (G' : H →L[ℂ] H) (α : Fin k → ℝ) (μ : ℝ),
      (∀ x, ⟪x, G x⟫.re ≤ ⟪x, G' x⟫.re) ∧ Shrinks (1 + G') (Λ + μ) ∧
      (∀ j, InverseLe (1 + G') (b j) (α j)) ∧ (∏ j, √(α j)) * exp (μ / 2) ≤ ∏ j, β j := by
  choose e α price le using h
  --> e : Fin k → H;  α : Fin k → ℝ;  price : ∀ (j : Fin k), √(α j) * rexp (‖e j‖ ^ 2 / 2) ≤ β j
  --> le : ∀ (j : Fin k) (x : H), 0 ≤ ⟪x, (1 + G) x⟫.re → 2 * ‖⟪x, b j⟫‖ ≤ α j + (⟪x, (1 + G) x⟫.re + ‖⟪e j, x⟫‖ ^ 2)
  have rank (j) := isTraceClass_ketBra (e j) (e j)
  --> rank : ∀ (j : Fin k), IsTraceClass (ketBra (e j) (e j))
  set K := ∑ j, ketBra (e j) (e j)
  have entry (v w) : ⟪v, K w⟫ = ∑ j, ⟪e j, w⟫ * ⟪v, e j⟫ := by simp [K]
  have form (x) : ⟪x, (G + K) x⟫.re = ⟪x, G x⟫.re + ∑ j, ‖⟪e j, x⟫‖ ^ 2 := by
    simp only [add_apply, inner_add_right, entry, ← inner_conj_symm x (e _), Complex.mul_conj',
      ← Complex.ofReal_pow, Complex.add_re, Complex.re_sum, Complex.ofReal_re]
  refine ⟨G + K, α, ∑ j, ‖e j‖ ^ 2, fun x => form x ▸ le_add_of_nonneg_right (by positivity),
    shrinks_of_trace (fun v w => ?_) (W.traceClass.add (.sum _ rank)) ?_, fun j x => ?_, ?_⟩
  --> v w : H  ⊢ 2 * ‖⟪v, (1 + (G + K)) w⟫‖ ≤ ‖v‖ ^ 2 + ⟪v, (G + K) v⟫.re + (‖w‖ ^ 2 + ⟪w, (G + K) w⟫.re)
  · -- The new weight is still positive.
    grw [form, form, ← add_assoc 1, add_apply, inner_add_right, norm_add_le, entry, norm_sum_le]
    --> ⊢ 2 * (‖⟪v, (1 + G) w⟫‖ + ∑ i, ‖⟪e i, w⟫ * ⟪v, e i⟫‖) ≤ ‖v‖ ^ 2 + (⟪v, G v⟫.re + ∑ j, ‖⟪e j, v⟫‖ ^ 2) + (‖w‖ ^ 2 + (⟪w, G w⟫.re + ∑ j, ‖⟪e j, w⟫‖ ^ 2))
    have := sum_le_sum (s := univ) fun j _ => two_mul_le_add_sq ‖⟪e j, w⟫‖ ‖⟪e j, v⟫‖
    --> this : ∑ i, 2 * ‖⟪e i, w⟫‖ * ‖⟪e i, v⟫‖ ≤ ∑ i, (‖⟪e i, w⟫‖ ^ 2 + ‖⟪e i, v⟫‖ ^ 2)
    simp only [norm_mul, norm_inner_symm v (e _), mul_assoc, ← mul_sum, sum_add_distrib] at this ⊢
    --> this : 2 * ∑ i, ‖⟪e i, w⟫‖ * ‖⟪e i, v⟫‖ ≤ ∑ x, ‖⟪e x, w⟫‖ ^ 2 + ∑ x, ‖⟪e x, v⟫‖ ^ 2
    --> ⊢ 2 * (‖⟪v, (1 + G) w⟫‖ + ∑ x, ‖⟪e x, w⟫‖ * ‖⟪e x, v⟫‖) ≤ …
    linarith [W.self v w]
  --> ⊢ (trace (G + K)).re ≤ Λ + ∑ j, ‖e j‖ ^ 2
  · grw [W.traceClass.trace_add (.sum _ rank), IsTraceClass.trace_sum _ rank, ← W.trace_le]
    --> ⊢ (trace G + ∑ j, trace (ketBra (e j) (e j))).re ≤ (trace G).re + ∑ j, ‖e j‖ ^ 2
    simp [trace_ketBra, sq]
  --> j : Fin k;  x : H  ⊢ 2 * ⟪b j, x⟫.re ≤ α j + ⟪x, (1 + (G + K)) x⟫.re
  · grw [Complex.re_le_norm, norm_inner_symm, le j x, re_inner_one_add, re_inner_one_add, form,
      ← single_le_sum (fun _ _ => by positivity) (mem_univ j), add_assoc]
    --> ⊢ 0 ≤ ⟪x, (1 + G) x⟫.re
    rw [re_inner_one_add]
    --> ⊢ 0 ≤ ‖x‖ ^ 2 + ⟪x, G x⟫.re
    linarith [W.self x x, norm_nonneg ⟪x, (1 + G) x⟫]
  --> ⊢ (∏ j, √(α j)) * rexp ((∑ j, ‖e j‖ ^ 2) / 2) ≤ ∏ j, β j
  · rw [sum_div, exp_sum, ← prod_mul_distrib]
    --> ⊢ ∏ x, √(α x) * rexp (‖e x‖ ^ 2 / 2) ≤ ∏ j, β j
    gcongr with j; /-> j : Fin k;  a✝ : j ∈ univ  ⊢ √(α j) * rexp (‖e j‖ ^ 2 / 2) ≤ β j -/ exact price j

/-- **Hadamard's inequality**, with a border. -/
theorem norm_minorDet_le {k : ℕ} {a b : Fin k → H} {α β : Fin k → ℝ}
    (ha : ∀ j, BorderCostLe (1 + G) (a j) (α j)) (hb : ∀ j, BorderCostLe (1 + G) (b j) (β j)) :
    ‖minorDet T a b‖ ≤ exp Λ * ∏ j, α j * β j := by
  obtain ⟨R, _, _, le, shrinks, rows, price⟩ := W.exists_raised ha
  --> R : H →L[ℂ] H;  le : ∀ (x : H), ⟪x, G x⟫.re ≤ ⟪x, R x⟫.re;  shrinks : Shrinks (1 + R) (Λ + w✝)
  --> rows : ∀ (j : Fin k), InverseLe (1 + R) (a j) (w✝¹ j)
  --> price : (∏ j, √(w✝¹ j)) * rexp (w✝ / 2) ≤ ∏ j, α j
  obtain ⟨L, _, _, le', shrinks', columns, price'⟩ := W.exists_raised hb
  --> shrinks : Shrinks (1 + R) (Λ + w✝²);  rows : ∀ (j : Fin k), InverseLe (1 + R) (a j) (w✝³ j)
  --> price : (∏ j, √(w✝³ j)) * rexp (w✝² / 2) ≤ ∏ j, α j;  L : H →L[ℂ] H
  --> le' : ∀ (x : H), ⟪x, G x⟫.re ≤ ⟪x, L x⟫.re;  shrinks' : Shrinks (1 + L) (Λ + w✝)
  --> columns : ∀ (j : Fin k), InverseLe (1 + L) (b j) (w✝¹ j)
  --> price' : (∏ j, √(w✝¹ j)) * rexp (w✝ / 2) ≤ ∏ j, β j
  have dominate : Dominate L R T := fun v w => by linarith [W.dominate v w, le w, le' v]
  grw [dominate.norm_minorDet_le_sqrt W.hasDet columns rows shrinks' shrinks, prod_mul_distrib,
    prod_mul_distrib, ← mul_le_mul price price' (by positivity) (le_trans (by positivity) price)]
  --> ⊢ rexp ((Λ + w✝) / 2 + (Λ + w✝²) / 2) * ((∏ x, √(w✝³ x)) * ∏ x, √(w✝¹ x)) ≤ rexp Λ * ((∏ j, √(w✝³ j)) * rexp (w✝² / 2) * ((∏ j, √(w✝¹ j)) * rexp (w✝ / 2)))
  conv_rhs => rw [← add_halves Λ]
  --> ⊢ … ≤ rexp (Λ / 2 + Λ / 2) * …
  simp only [add_div, exp_add]
  --> ⊢ rexp (Λ / 2) * rexp (w✝ / 2) * (rexp (Λ / 2) * rexp (w✝² / 2)) * ((∏ x, √(w✝³ x)) * ∏ x, √(w✝¹ x)) ≤ rexp (Λ / 2) * rexp (Λ / 2) * ((∏ x, √(w✝³ x)) * rexp (w✝² / 2) * ((∏ x, √(w✝¹ x)) * rexp (w✝ / 2)))
  exact le_of_eq (by ring)

theorem norm_det_le : ‖fredholmDet T‖ ≤ exp Λ := by
  simpa [minorDet] using W.norm_minorDet_le (k := 0) (a := 0) (b := 0) (α := 0) (β := 0) nofun nofun

theorem norm_minor_le_mul (ha : BorderCostLe (1 + G) a α) (hb : BorderCostLe (1 + G) b β) :
    ‖minor T a b‖ ≤ exp Λ * (α * β) := by
  simpa [minorDet_one] using W.norm_minorDet_le (k := 1) (fun _ => ha) fun _ => hb

theorem norm_double_le_mul (ha : BorderCostLe (1 + G) a α) (hb : BorderCostLe (1 + G) b β)
    (ha' : BorderCostLe (1 + G) a' α') (hb' : BorderCostLe (1 + G) b' β') :
    ‖minor (T + ketBra b a) a' b' - minor T a' b'‖ ≤ exp Λ * (α * β * (α' * β')) := by
  have two := W.norm_minorDet_le (a := ![a, a']) (b := ![b, b']) (α := ![α, α']) (β := ![β, β'])
    (Fin.forall_fin_two.2 ⟨ha, ha'⟩) (Fin.forall_fin_two.2 ⟨hb, hb'⟩)
  --> two : ‖minorDet T ![a, a'] ![b, b']‖ ≤ rexp Λ * ∏ j, ![α, α'] j * ![β, β'] j
  rw [minorDet] at two
  --> two : ‖(minorDet (T + ketBra (![b, b'] 0) (![a, a'] 0)) (fun j => ![a, a'] j.succ) fun j => ![b, b'] j.succ) - minorDet T (fun j => ![a, a'] j.succ) fun j => ![b, b'] j.succ‖ ≤ …
  simpa [minorDet_one, norm_sub_rev] using two

variable (ha : BorderCostLe (1 + G) a α) (hb : BorderCostLe (1 + G) (T h - b) β)
include ha hb

/-- **One column.** If `T h` is nearly `b`, the minor is bounded by the overlap `⟪a, h⟫` and the
cost of the residual. -/
theorem norm_minor_le : ‖minor T a b‖ ≤ exp Λ * (‖⟪a, h⟫‖ + α * β) := by
  have e := minor_right W.hasDet (show T h = b + (T h - b) + (0 : ℂ) • 0 by simp) a
  --> e : minor T a b + minor T a (T h - b) + 0 * minor T a 0 = fredholmDet T * ⟪a, h⟫
  rw [zero_mul, add_zero] at e
  --> e : minor T a b + minor T a (T h - b) = fredholmDet T * ⟪a, h⟫
  grw [eq_sub_of_add_eq e, norm_sub_le, W.norm_minor_le_mul ha hb, norm_mul, W.norm_det_le, mul_add]

/-- **Two columns.** The bound is the product of those for one column, plus an exchange term. -/
theorem norm_doubleMinor_le (ha' : BorderCostLe (1 + G) a' α')
    (hb' : BorderCostLe (1 + G) (T h' - b') β') :
    ‖minor (T + ketBra b a) a' b' - minor T a' b'‖ ≤
      exp Λ * ((‖⟪a, h⟫‖ + α * β) * (‖⟪a', h'⟫‖ + α' * β') +
        (‖⟪a', h⟫‖ * (‖⟪a, h'⟫‖ + α * β') + ‖⟪a, h'⟫‖ * (α' * β))) := by
  -- Replace the second column, and exchange the two.
  have step (a b a' b' h' : H) : minor (T + ketBra b a) a' b' - minor T a' b' =
      ⟪a', h'⟫ * minor T a b - ⟪a, h'⟫ * minor T a' b -
        (minor (T + ketBra (T h' - b') a') a b - minor T a b) := by
    have e := minor_right W.hasDet (show T h' = b' + (T h' - b') + (0 : ℂ) • 0 by simp) a'
    --> e : minor T a' b' + minor T a' (T h' - b') + 0 * minor T a' 0 = fredholmDet T * ⟪a', h'⟫
    have e' := minor_right (W.hasDet.add_ketBra b a)
      (show (T + ketBra b a) h' = b' + (T h' - b') + ⟪a, h'⟫ • b by simp) a'
    --> e' : minor (T + ketBra b a) a' b' + minor (T + ketBra b a) a' (T h' - b') + ⟪a, h'⟫ * minor (T + ketBra b a) a' b = fredholmDet (T + ketBra b a) * ⟪a', h'⟫
    rw [minor_add_col W.hasDet] at e'
    --> e' : … + ⟪a, h'⟫ * minor T a' b = …
    simp only [minor, add_right_comm T (ketBra b a)] at e e' ⊢
    --> e : fredholmDet (T + ketBra b' a') - fredholmDet T + (fredholmDet (T + ketBra (T h' - b') a') - fredholmDet T) + 0 * (fredholmDet (T + ketBra 0 a') - fredholmDet T) = fredholmDet T * ⟪a', h'⟫
    --> e' : fredholmDet (T + ketBra b' a' + ketBra b a) - fredholmDet (T + ketBra b a) + (fredholmDet (T + ketBra (T h' - b') a' + ketBra b a) - fredholmDet (T + ketBra b a)) + ⟪a, h'⟫ * (fredholmDet (T + ketBra b a') - fredholmDet T) = …
    --> ⊢ fredholmDet (T + ketBra b' a' + ketBra b a) - fredholmDet (T + ketBra b a) - (fredholmDet (T + ketBra b' a') - fredholmDet T) = ⟪a', h'⟫ * (fredholmDet (T + ketBra b a) - fredholmDet T) - ⟪a, h'⟫ * (fredholmDet (T + ketBra b a') - fredholmDet T) - (fredholmDet (T + ketBra (T h' - b') a' + ketBra b a) - fredholmDet (T + ketBra (T h' - b') a') - (fredholmDet (T + ketBra b a) - fredholmDet T))
    linear_combination e' - e
  grw [step _ _ _ _ h', step _ _ _ _ h, norm_sub_le, norm_sub_le, norm_sub_le,
    W.norm_double_le_mul ha hb ha' hb', norm_sub_le]
  --> ⊢ ‖⟪a', h'⟫ * minor T a b‖ + ‖⟪a, h'⟫ * minor T a' b‖ + (‖⟪a, h⟫ * minor T a' (T h' - b')‖ + ‖⟪a', h⟫ * minor T a (T h' - b')‖ + rexp Λ * (α * β * (α' * β'))) ≤ …
  simp only [norm_mul]
  --> ⊢ ‖⟪a', h'⟫‖ * ‖minor T a b‖ + ‖⟪a, h'⟫‖ * ‖minor T a' b‖ + (‖⟪a, h⟫‖ * ‖minor T a' (T h' - b')‖ + ‖⟪a', h⟫‖ * ‖minor T a (T h' - b')‖ + rexp Λ * (α * β * (α' * β'))) ≤ …
  grw [W.norm_minor_le_mul ha hb', W.norm_minor_le_mul ha' hb', W.norm_minor_le ha hb,
    W.norm_minor_le ha' hb]
  --> ⊢ ‖⟪a', h'⟫‖ * (rexp Λ * (‖⟪a, h⟫‖ + α * β)) + ‖⟪a, h'⟫‖ * (rexp Λ * (‖⟪a', h⟫‖ + α' * β)) + (‖⟪a, h⟫‖ * (rexp Λ * (α' * β')) + ‖⟪a', h⟫‖ * (rexp Λ * (α * β')) + rexp Λ * (α * β * (α' * β'))) ≤ …
  exact le_of_eq (by ring)

end TraceDominates

end Jellium.Math

end Jellium.Math.Operator.KnownColumns

section Jellium.Math.Operator.Modes

/-!
# Expansions in a few modes

We know a vector by its first few coordinates in an orthonormal family, and by a bound on what lies
beyond them. Some members of the family may be missing, and count as zero.

This holds in any Hilbert space. The file also has the algebra of `rss`, the Euclidean norm of a
finite list, in which the nodes measure all errors. The main statements are `IsModes.inner_eq` and
`IsModes.rss_le`.
-/

open Finset
open scoped ComplexConjugate ComplexInnerProductSpace

noncomputable section

namespace Jellium.Math

section Rss

variable {ι κ E F : Type*} [SeminormedAddCommGroup E] [SeminormedAddCommGroup F] {s t : Finset ι}
  {x y : ι → E} {a b : ℝ}

/-- The root of the sum of the squares. -/
def rss (s : Finset ι) (x : ι → E) : ℝ := √(∑ i ∈ s, ‖x i‖ ^ 2)

theorem rss_nonneg : 0 ≤ rss s x := Real.sqrt_nonneg _

theorem rss_sq : rss s x ^ 2 = ∑ i ∈ s, ‖x i‖ ^ 2 := Real.sq_sqrt (by positivity)

theorem rss_le (ha : 0 ≤ a) (h : ∑ i ∈ s, ‖x i‖ ^ 2 ≤ a ^ 2) : rss s x ≤ a :=
  Real.sqrt_le_iff.2 ⟨ha, h⟩

theorem rss_congr {y : ι → F} (h : ∀ i ∈ s, ‖x i‖ = ‖y i‖) : rss s x = rss s y :=
  congrArg _ (sum_congr rfl fun i hi => by rw [h i hi])

theorem rss_subset (h : s ⊆ t) : rss s x ≤ rss t x := by
  unfold rss
  --> ⊢ √(∑ i ∈ s, ‖x i‖ ^ 2) ≤ √(∑ i ∈ t, ‖x i‖ ^ 2)
  gcongr

theorem norm_le_rss {i : ι} (h : i ∈ s) : ‖x i‖ ≤ rss s x :=
  Real.le_sqrt_of_sq_le (single_le_sum (f := (‖x ·‖ ^ 2)) (fun _ _ => sq_nonneg _) h)

theorem rss_le_mul {y : ι → F} (ha : 0 ≤ a) (h : ∀ i ∈ s, ‖x i‖ ≤ a * ‖y i‖) :
    rss s x ≤ a * rss s y := rss_le (mul_nonneg ha rss_nonneg) <| by
  --> ⊢ ∑ i ∈ s, ‖x i‖ ^ 2 ≤ (a * rss s y) ^ 2
  rw [mul_pow, rss_sq, mul_sum]
  --> ⊢ ∑ i ∈ s, ‖x i‖ ^ 2 ≤ ∑ i ∈ s, a ^ 2 * ‖y i‖ ^ 2
  exact sum_le_sum fun i hi => by grw [h i hi, mul_pow]

theorem rss_mono {y : ι → F} (h : ∀ i ∈ s, ‖x i‖ ≤ ‖y i‖) : rss s x ≤ rss s y := by
  simpa using rss_le_mul zero_le_one (by simpa using h)

theorem rss_le_card (ha : 0 ≤ a) (h : ∀ i ∈ s, ‖x i‖ ≤ a) : rss s x ≤ a * √(#s) := by
  simpa [rss] using rss_le_mul (y := fun _ => (1 : ℝ)) ha (by simpa using h)

/-- The inequality of Cauchy and Schwarz. -/
theorem sum_mul_le_rss (x : ι → E) (y : ι → F) : ∑ i ∈ s, ‖x i‖ * ‖y i‖ ≤ rss s x * rss s y :=
  Real.sum_mul_le_sqrt_mul_sqrt ..

theorem norm_sum_le_rss {G : Type*} [SeminormedAddCommGroup G] {y : ι → F} {z : ι → G}
    (hx : rss s x ≤ a) (hy : rss s y ≤ b) (h : ∀ i ∈ s, ‖z i‖ ≤ ‖x i‖ * ‖y i‖) :
    ‖∑ i ∈ s, z i‖ ≤ a * b :=
  (norm_sum_le_of_le s h).trans <|
    (sum_mul_le_rss x y).trans (mul_le_mul hx hy rss_nonneg (rss_nonneg.trans hx))

/-- Minkowski's inequality. -/
theorem rss_le_add {G : Type*} [SeminormedAddCommGroup G] {y : ι → F} {z : ι → G} (hx : rss s x ≤ a)
    (hy : rss s y ≤ b) (h : ∀ i ∈ s, ‖z i‖ ≤ ‖x i‖ + ‖y i‖) : rss s z ≤ a + b := by
  refine (rss_le (add_nonneg rss_nonneg rss_nonneg) ?_).trans (add_le_add hx hy)
  --> ⊢ ∑ i ∈ s, ‖z i‖ ^ 2 ≤ (rss s x + rss s y) ^ 2
  grw [add_sq, mul_assoc, ← sum_mul_le_rss, rss_sq, rss_sq, mul_sum, ← sum_add_distrib,
    ← sum_add_distrib]
  --> ⊢ ∑ i ∈ s, ‖z i‖ ^ 2 ≤ ∑ x_1 ∈ s, (‖x x_1‖ ^ 2 + 2 * (‖x x_1‖ * ‖y x_1‖) + ‖y x_1‖ ^ 2)
  exact sum_le_sum fun i hi => by grw [h i hi, add_sq, mul_assoc]

theorem rss_sub_le (hx : rss s x ≤ a) (hy : rss s y ≤ b) : rss s (fun i => x i - y i) ≤ a + b :=
  rss_le_add hx hy fun _ _ => norm_sub_le ..

theorem rss_triangle {z : ι → E} (hx : rss s (fun i => x i - y i) ≤ a)
    (hy : rss s (fun i => y i - z i) ≤ b) : rss s (fun i => x i - z i) ≤ a + b :=
  rss_le_add hx hy fun _ _ => norm_sub_le_norm_sub_add_norm_sub ..

theorem rss_ite_le {P : ι → Prop} [DecidablePred P] (h : ∀ i, P i → i ∈ t) :
    rss s (fun i => if P i then x i else 0) ≤ rss t x :=
  le_of_eq_of_le (by simp [rss, sum_filter, apply_ite norm])
    (rss_subset (s := s.filter P) fun i hi => h i (mem_filter.1 hi).2)

theorem rss_sum_le {u : Finset κ} {x : κ → ι → E} {a : κ → ℝ} (h : ∀ k ∈ u, rss s (x k) ≤ a k) :
    rss s (∑ k ∈ u, x k ·) ≤ ∑ k ∈ u, a k := by
  induction u using Finset.cons_induction with
  --> h : ∀ k ∈ ∅, rss s (x k) ≤ a k  ⊢ (rss s fun x_1 => ∑ k ∈ ∅, x k x_1) ≤ ∑ k ∈ ∅, a k
  | empty => simp [rss]
  | cons k u _ ih =>
    --> k : κ;  h✝ : k ∉ u
    --> ih : (∀ k ∈ u, rss s (x k) ≤ a k) → (rss s fun x_1 => ∑ k ∈ u, x k x_1) ≤ ∑ k ∈ u, a k
    --> h : ∀ k_1 ∈ cons k u h✝, rss s (x k_1) ≤ a k_1
    --> ⊢ (rss s fun x_1 => ∑ k ∈ cons k u h✝, x k x_1) ≤ ∑ k ∈ cons k u h✝, a k
    simp only [sum_cons, forall_mem_cons] at h ⊢
    --> h : rss s (x k) ≤ a k ∧ ∀ x_1 ∈ u, rss s (x x_1) ≤ a x_1
    --> ⊢ (rss s fun x_1 => x k x_1 + ∑ k ∈ u, x k x_1) ≤ a k + ∑ k ∈ u, a k
    exact rss_le_add h.1 (ih h.2) fun _ _ => norm_add_le ..

end Rss

variable {H : Type*} [NormedAddCommGroup H] [InnerProductSpace ℂ H] {χ : ℕ → H} {n : ℕ}

/-- Orthonormal vectors, and any number of zeros. -/
structure IsModes (χ : ℕ → H) : Prop where
  orthogonal : Pairwise fun i j => ⟪χ i, χ j⟫ = 0
  unit (i : ℕ) : χ i = 0 ∨ ‖χ i‖ = 1

/-- The projection that removes the first `n` modes. -/
def projBeyond (χ : ℕ → H) (n : ℕ) : H →L[ℂ] H := 1 - ∑ i ∈ range n, ketBra (χ i) (χ i)

theorem projBeyond_apply (v : H) : projBeyond χ n v = v - ∑ i ∈ range n, ⟪χ i, v⟫ • χ i := by
  simp [projBeyond]

@[simp] theorem projBeyond_zero : projBeyond χ 0 = 1 := by simp [projBeyond]

theorem inner_projBeyond_right (v w : H) :
    ⟪v, projBeyond χ n w⟫ = ⟪v, w⟫ - ∑ i ∈ range n, conj ⟪χ i, v⟫ * ⟪χ i, w⟫ := by
  simp [projBeyond_apply, mul_comm]

theorem inner_projBeyond_left (v w : H) : ⟪projBeyond χ n v, w⟫ = ⟪v, projBeyond χ n w⟫ := by
  rw [← inner_conj_symm, inner_projBeyond_right, inner_projBeyond_right]
  --> ⊢ (starRingEnd ℂ) (⟪w, v⟫ - ∑ i ∈ range n, (starRingEnd ℂ) ⟪χ i, w⟫ * ⟪χ i, v⟫) = ⟪v, w⟫ - ∑ i ∈ range n, (starRingEnd ℂ) ⟪χ i, v⟫ * ⟪χ i, w⟫
  simp [mul_comm]

namespace IsModes

variable (h : IsModes χ) (v w : H)
include h

theorem inner_sum (s : Finset ℕ) (x : ℕ → ℂ) (i : ℕ) (hx : χ i = 0 → x i = 0) :
    ⟪χ i, ∑ j ∈ s, x j • χ j⟫ = if i ∈ s then x i else 0 := by
  rw [_root_.inner_sum, ← sum_ite_eq]
  --> ⊢ ∑ i_1 ∈ s, ⟪χ i, x i_1 • χ i_1⟫ = ∑ x_1 ∈ s, if i = x_1 then x x_1 else 0
  refine sum_congr rfl fun j _ => ?_
  --> j : ℕ;  x✝ : j ∈ s  ⊢ ⟪χ i, x j • χ j⟫ = if i = j then x j else 0
  rw [inner_smul_right]
  --> ⊢ x j * ⟪χ i, χ j⟫ = if i = j then x j else 0
  rcases eq_or_ne i j with rfl | ne
  --> x✝ : i ∈ s  ⊢ x i * ⟪χ i, χ i⟫ = if i = i then x i else 0
  · rcases h.unit i with e | e <;> simp [e, hx]
  --> ne : i ≠ j
  · simp [ne, h.orthogonal ne]

theorem inner_projBeyond (i : ℕ) : ⟪χ i, projBeyond χ n v⟫ = if i < n then 0 else ⟪χ i, v⟫ := by
  rw [projBeyond_apply, inner_sub_right, h.inner_sum _ _ _ fun e => by simp [e]]
  --> ⊢ (⟪χ i, v⟫ - if i ∈ range n then ⟪χ i, v⟫ else 0) = if i < n then 0 else ⟪χ i, v⟫
  grind

/-- Parseval's identity. -/
theorem inner_eq (n : ℕ) :
    ⟪v, w⟫ = ∑ i ∈ range n, conj ⟪χ i, v⟫ * ⟪χ i, w⟫ + ⟪projBeyond χ n v, projBeyond χ n w⟫ := by
  rw [inner_projBeyond_right (projBeyond χ n v), inner_projBeyond_left, inner_projBeyond_right,
    sum_eq_zero (f := fun i => conj ⟪χ i, projBeyond χ n v⟫ * _)]
  --> ⊢ ⟪v, w⟫ = … + (⟪v, w⟫ - ∑ i ∈ range n, (starRingEnd ℂ) ⟪χ i, v⟫ * ⟪χ i, w⟫ - 0)
  · ring
  --> ⊢ ∀ x ∈ range n, (starRingEnd ℂ) ⟪χ x, (projBeyond χ n) v⟫ * ⟪χ x, w⟫ = 0
  · exact fun i hi => by rw [h.inner_projBeyond, ite_eq_left (mem_range.1 hi), map_zero, zero_mul]

theorem norm_sq_eq (n : ℕ) : ‖v‖ ^ 2 = ∑ i ∈ range n, ‖⟪χ i, v⟫‖ ^ 2 + ‖projBeyond χ n v‖ ^ 2 := by
  have := h.inner_eq v v n
  --> this : ⟪v, v⟫ = ∑ i ∈ range n, (starRingEnd ℂ) ⟪χ i, v⟫ * ⟪χ i, v⟫ + ⟪(projBeyond χ n) v, (projBeyond χ n) v⟫
  simp only [Complex.conj_mul', inner_self_eq_norm_sq_to_K] at this
  --> this : ↑‖v‖ ^ 2 = ∑ x ∈ range n, ↑‖⟪χ x, v⟫‖ ^ 2 + ↑‖(projBeyond χ n) v‖ ^ 2
  exact Complex.ofReal_injective (by push_cast; /-> ⊢ ↑‖v‖ ^ 2 = ∑ x ∈ range n, ↑‖⟪χ x, v⟫‖ ^ 2 + ↑‖(projBeyond χ n) v‖ ^ 2 -/ exact this)

theorem norm_projBeyond_le : ‖projBeyond χ n v‖ ≤ ‖v‖ :=
  le_of_sq_le_sq (h.norm_sq_eq v n ▸ le_add_of_nonneg_left (by positivity)) (norm_nonneg _)

/-- Bessel's inequality. -/
theorem rss_le (s : Finset ℕ) : rss s (⟪χ ·, v⟫) ≤ ‖v‖ :=
  have ⟨n, hn⟩ := s.exists_nat_subset_range
  (rss_subset hn).trans <|
    Math.rss_le (norm_nonneg _) (h.norm_sq_eq v n ▸ le_add_of_nonneg_right (sq_nonneg _))

end IsModes

end Jellium.Math

end

end Jellium.Math.Operator.Modes

section Jellium.Math.Operator.Span

/-!
# Finitely many vectors

We need projections for orthonormal vectors, and bounds on the combinations of any others.
Vectors that are nearly orthonormal can be made exactly so.

This holds in any Hilbert space. The main statements are `ColumnsLe.rss_le` and `exists_modes`.
-/

open Finset InnerProductSpace
open scoped ComplexConjugate ComplexInnerProductSpace

noncomputable section

namespace Jellium.Math

variable {ι H : Type*} [NormedAddCommGroup H] [InnerProductSpace ℂ H]

/-- The sum of the operators `|v⟩ ⟨w|`. -/
def dyads (s : Finset ι) (v w : ι → H) : H →L[ℂ] H := ∑ i ∈ s, ketBra (v i) (w i)

/-- The quadratic form of a real matrix. -/
def quadForm (s : Finset ι) (a : ι → ι → ℝ) (x : ι → ℂ) : ℝ :=
  ∑ i ∈ s, ∑ j ∈ s, a i j * (conj (x i) * x j).re

/-- The matrix whose columns are these vectors has at most the norm `c`. -/
def ColumnsLe (s : Finset ι) (v : ι → H) (c : ℝ) : Prop :=
  0 ≤ c ∧ ∀ x : ι → ℂ, ‖∑ i ∈ s, x i • v i‖ ≤ c * rss s x

variable {s : Finset ι} {e v w : ι → H} {a : ι → ι → ℝ} {c d : ℝ} {A : H →L[ℂ] H} {i : ι}

theorem abs_sq_sub_sq_le {x y : ℝ} (pos : 0 ≤ x) (le : x ≤ c) (h : |x - y| ≤ d) :
    |x ^ 2 - y ^ 2| ≤ d * (2 * c + d) := by
  rw [sq_sub_sq, mul_comm, abs_mul]
  --> ⊢ |x - y| * |x + y| ≤ d * (2 * c + d)
  exact mul_le_mul h (by grind) (abs_nonneg _) ((abs_nonneg _).trans h)

theorem norm_sum_sq (h : (s : Set ι).Pairwise fun i j => ⟪v i, v j⟫ = 0) :
    ‖∑ i ∈ s, v i‖ ^ 2 = ∑ i ∈ s, ‖v i‖ ^ 2 := by
  simp only [norm_sq_eq_re_inner (𝕜 := ℂ), sum_inner, map_sum]
  --> ⊢ ∑ x ∈ s, RCLike.re ⟪v x, ∑ i ∈ s, v i⟫ = ∑ x ∈ s, RCLike.re ⟪v x, v x⟫
  congr! 2 with i hi
  --> i : ι;  hi : i ∈ s  ⊢ ⟪v i, ∑ i ∈ s, v i⟫ = ⟪v i, v i⟫
  rw [inner_sum, sum_eq_single_of_mem i hi fun j hj ne => h hi hj ne.symm]

theorem dyads_apply (u : H) : dyads s v w u = ∑ i ∈ s, ⟪w i, u⟫ • v i := by simp [dyads]

theorem mul_dyads : A * dyads s v w = dyads s (A <| v ·) w := by simp [dyads, mul_sum, mul_ketBra]

theorem dyads_congr (h : ∀ i ∈ s, v i = w i) : dyads s v e = dyads s w e :=
  sum_congr rfl fun i hi => by rw [h i hi]

theorem norm_dyads_le {x : ι → ℝ} (h : ∀ i ∈ s, ‖v i‖ ≤ x i) :
    ‖dyads s v w‖ ≤ ∑ i ∈ s, ‖w i‖ * x i :=
  norm_sum_le_of_le s fun i hi => by grw [norm_ketBra, h i hi, mul_comm]

theorem inner_combination (h : ∀ i ∈ s, ∀ j ∈ s, ⟪v i, w j⟫ = a i j) (x : ι → ℂ) :
    ⟪∑ i ∈ s, x i • v i, ∑ j ∈ s, x j • w j⟫.re = quadForm s a x := by
  rw [sum_inner]
  --> ⊢ (∑ i ∈ s, ⟪x i • v i, ∑ j ∈ s, x j • w j⟫).re = quadForm s a x
  simp +contextual only [quadForm, inner_sum, inner_smul_left, inner_smul_right, h, Complex.re_sum,
    ← Complex.re_ofReal_mul]
  --> ⊢ ∑ x_1 ∈ s, ∑ i ∈ s, (x i * ((starRingEnd ℂ) (x x_1) * ↑(a x_1 i))).re = ∑ x_1 ∈ s, ∑ x_2 ∈ s, (↑(a x_1 x_2) * ((starRingEnd ℂ) (x x_1) * x x_2)).re
  congr! 3; /-> x✝¹ : ι;  a✝¹ : x✝¹ ∈ s;  x✝ : ι;  a✝ : x✝ ∈ s  ⊢ x x✝ * ((starRingEnd ℂ) (x x✝¹) * ↑(a x✝¹ x✝)) = ↑(a x✝¹ x✝) * ((starRingEnd ℂ) (x x✝¹) * x x✝) -/ ring

/-! ### Combinations -/

namespace ColumnsLe

theorem of_rss_le (h : rss s v ≤ c) : ColumnsLe s v c :=
  ⟨rss_nonneg.trans h, fun _ => norm_sum_le_rss h le_rfl fun _ _ => by rw [norm_smul, mul_comm]⟩

theorem of_sq_le (h : ∀ x : ι → ℂ, ‖∑ i ∈ s, x i • v i‖ ^ 2 ≤ ∑ i ∈ s, c * ‖x i‖ ^ 2) :
    ColumnsLe s v √c :=
  ⟨Real.sqrt_nonneg c, fun x => by
    --> ⊢ ‖∑ i ∈ s, x i • v i‖ ≤ √c * rss s x
    rw [rss, ← Real.sqrt_mul' _ (by positivity), mul_sum]; /-> ⊢ ‖∑ i ∈ s, x i • v i‖ ≤ √(∑ i ∈ s, c * ‖x i‖ ^ 2) -/ exact Real.le_sqrt_of_sq_le (h x)⟩

variable (h : ColumnsLe s v c)
include h

theorem add (h' : ColumnsLe s w d) (eq : ∀ i ∈ s, e i = v i + w i) : ColumnsLe s e (c + d) :=
  ⟨add_nonneg h.1 h'.1, fun x => by
    --> ⊢ ‖∑ i ∈ s, x i • e i‖ ≤ (c + d) * rss s x
    simpa +contextual only [eq, smul_add, sum_add_distrib, add_mul] using
      norm_add_le_of_le (h.2 x) (h'.2 x)⟩

/-- The inner products of these vectors with any other are bounded, since a matrix and its adjoint
have the same norm. -/
theorem rss_le (u : H) : rss s (⟪v ·, u⟫) ≤ c * ‖u‖ := by
  have : rss s (⟪v ·, u⟫) ^ 2 = RCLike.re ⟪∑ i ∈ s, ⟪v i, u⟫ • v i, u⟫ := by
    simp only [rss_sq, sum_inner, inner_smul_left, Complex.conj_mul']; /-> ⊢ ∑ i ∈ s, ‖⟪v i, u⟫‖ ^ 2 = RCLike.re (∑ x ∈ s, ↑‖⟪v x, u⟫‖ ^ 2) -/ norm_cast
  have le := this.le
  --> le : (rss s fun x => ⟪v x, u⟫) ^ 2 ≤ RCLike.re ⟪∑ i ∈ s, ⟪v i, u⟫ • v i, u⟫
  grw [re_inner_le_norm, h.2] at le
  --> le : (rss s fun x => ⟪v x, u⟫) ^ 2 ≤ (c * rss s fun i => ⟪v i, u⟫) * ‖u‖
  by_contra! lt
  --> lt : c * ‖u‖ < rss s fun x => ⟪v x, u⟫  ⊢ False
  nlinarith [mul_nonneg h.1 (norm_nonneg u)]

end ColumnsLe

/-! ### Orthonormal vectors -/

section Orthonormal

variable (h : Orthonormal ℂ e)
include h

theorem norm_combination (x : ι → ℂ) : ‖∑ i ∈ s, x i • e i‖ = rss s x := by
  rw [← Real.sqrt_sq (norm_nonneg _), norm_sum_sq fun i _ j _ ne => by simp [h.2 ne]]
  --> ⊢ √(∑ i ∈ s, ‖x i • e i‖ ^ 2) = rss s x
  simp [rss, norm_smul, h.1]

theorem norm_dyads_apply (u : H) : ‖dyads s e w u‖ = rss s (⟪w ·, u⟫) := by
  rw [dyads_apply, norm_combination h]

theorem dyads_basis (hi : i ∈ s) : dyads s v e (e i) = v i := by
  classical simp [dyads_apply, orthonormal_iff_ite.1 h, hi]

theorem dyads_mul_proj : dyads s v e * dyads s e e = dyads s v e :=
  mul_dyads.trans (dyads_congr fun _ => dyads_basis h)

end Orthonormal

section Complete

variable [CompleteSpace H]

theorem star_dyads : star (dyads s v w) = dyads s w v := by simp [dyads, star_ketBra]

theorem isStarProjection_dyads (h : Orthonormal ℂ e) : IsStarProjection (dyads s e e) :=
  ⟨dyads_mul_proj h, star_dyads⟩

theorem inner_star_left (A : H →L[ℂ] H) (u u' : H) : ⟪star A u, u'⟫ = ⟪u, A u'⟫ :=
  A.adjoint_inner_left ..

variable (h : IsStarProjection A) (u u' : H)
include h

theorem _root_.IsStarProjection.apply_apply : A (A u) = A u := congr($(h.1.eq) u)

theorem _root_.IsStarProjection.inner_left : ⟪A u, u'⟫ = ⟪u, A u'⟫ := by
  rw [← inner_star_left, h.2.star_eq]

theorem _root_.IsStarProjection.norm_sq : ‖A u‖ ^ 2 = ⟪A u, u⟫.re := by
  rw [norm_sq_eq_re_inner (𝕜 := ℂ), ← h.inner_left, h.apply_apply]; /-> ⊢ RCLike.re ⟪A u, u⟫ = ⟪A u, u⟫.re -/ rfl

theorem _root_.IsStarProjection.norm_sub_sq : ‖u - A u‖ ^ 2 = ‖u‖ ^ 2 - ‖A u‖ ^ 2 := by
  rw [norm_sub_rev, _root_.norm_sub_sq (𝕜 := ℂ), RCLike.re_to_complex, ← h.norm_sq]; /-> ⊢ ‖A u‖ ^ 2 - 2 * ‖A u‖ ^ 2 + ‖u‖ ^ 2 = ‖u‖ ^ 2 - ‖A u‖ ^ 2 -/ ring

theorem _root_.IsStarProjection.norm_apply_sub_sq :
    ‖A u - u'‖ ^ 2 = ‖A (u - u')‖ ^ 2 + ‖u' - A u'‖ ^ 2 := by
  rw [← add_eq_of_eq_sub' (h.norm_sub_sq _), map_sub, h.apply_apply, sub_sub_sub_cancel_left,
    ← map_sub, norm_sub_rev]

theorem _root_.IsStarProjection.norm_apply_le : ‖A u‖ ≤ ‖u‖ :=
  le_of_sq_le_sq (sub_nonneg.1 (h.norm_sub_sq u ▸ sq_nonneg _)) (norm_nonneg u)

end Complete

/-! ### Nearly orthonormal vectors -/

/-- If the nonzero vectors are orthonormal up to `ε`, then each is nearly orthogonal to the whole
span of the earlier ones. -/
theorem norm_sub_gramSchmidt_sq {v : ℕ → H} {n : ℕ} {ε : ℝ} (small : n * ε ≤ 1 / 2) (pos : 0 ≤ ε)
    (h : ∀ i k, v i ≠ 0 → ‖⟪v i, v k⟫ - if i = k then 1 else 0‖ ≤ ε) :
    ‖v n - gramSchmidt ℂ v n‖ ^ 2 ≤ 2 * n * ε ^ 2 := by
  classical
  let s := {k ∈ range n | v k ≠ 0}
  obtain ⟨x, hx⟩ : ∃ x : ℕ → ℂ, ∑ k ∈ range n, x k • v k = v n - gramSchmidt ℂ v n := by
    rw [← Submodule.mem_span_image_finset_iff_exists_fun', coe_range, ← span_gramSchmidt_Iio ℂ,
      sub_eq_of_eq_add' (gramSchmidt_def'' ℂ v n)]
    --> ⊢ ∑ i < n, (⟪gramSchmidt ℂ v i, v n⟫ / ↑‖gramSchmidt ℂ v i‖ ^ 2) • gramSchmidt ℂ v i ∈ Submodule.span ℂ (gramSchmidt ℂ v '' Set.Iio n)
    exact sum_mem fun k hk => Submodule.smul_mem _ _ (Submodule.subset_span ⟨k, mem_Iio.1 hk, rfl⟩)
  replace hx : ∑ k ∈ s, x k • v k = _ :=
    (sum_filter_of_ne fun _ _ => right_ne_zero_of_smul).trans hx
  --> hx : ∑ k ∈ s, x k • v k = v n - gramSchmidt ℂ v n
  have test (k) (hk : k ∈ s) : ‖⟪v k, v n - gramSchmidt ℂ v n⟫‖ ≤ ε := by
    obtain ⟨lt, ne⟩ := (mem_filter.1 hk).imp_left mem_range.1
    --> lt : k < n;  ne : v k ≠ 0
    simpa [lt.ne, inner_eq_zero_symm.1 (gramSchmidt_inv_triangular ℂ v lt)] using h k n ne
  -- These inner products are nearly the coefficients, which are therefore small too.
  have each (k) (hk : k ∈ s) : ‖x k‖ ≤ ε + ∑ i ∈ s, ‖x i‖ * ε := by
    refine le_of_eq_of_le (congrArg _ ?_) (norm_sub_le_of_le (test k hk) (norm_sum_le_of_le s
      fun i _ => norm_mul_le_of_le (le_refl ‖x i‖) (h k i (mem_filter.1 hk).2)))
    --> ⊢ x k = ⟪v k, v n - gramSchmidt ℂ v n⟫ - ∑ b ∈ s, x b * (⟪v k, v b⟫ - if k = b then 1 else 0)
    simp [← hx, mul_sub, hk]
  have total := sum_le_card_nsmul _ _ _ each
  --> total : ∑ x_1 ∈ s, ‖x x_1‖ ≤ #s • (ε + ∑ i ∈ s, ‖x i‖ * ε)
  grw [nsmul_eq_mul, card_filter_le, card_range, ← sum_mul] at total
  --> total : ∑ x_1 ∈ s, ‖x x_1‖ ≤ ↑n * (ε + (∑ i ∈ s, ‖x i‖) * ε)
  rw [norm_sq_eq_re_inner (𝕜 := ℂ)]
  --> ⊢ RCLike.re ⟪v n - gramSchmidt ℂ v n, v n - gramSchmidt ℂ v n⟫ ≤ 2 * ↑n * ε ^ 2
  nth_rw 1 [← hx]
  --> ⊢ RCLike.re ⟪∑ k ∈ s, x k • v k, v n - gramSchmidt ℂ v n⟫ ≤ 2 * ↑n * ε ^ 2
  simp only [sum_inner, inner_smul_left]
  --> ⊢ RCLike.re (∑ x_1 ∈ s, (starRingEnd ℂ) (x x_1) * ⟪v x_1, v n - gramSchmidt ℂ v n⟫) ≤ 2 * ↑n * ε ^ 2
  grw [RCLike.re_le_norm,
    norm_sum_le_of_le s fun k hk => norm_mul_le_of_le (Complex.norm_conj (x k)).le (test k hk),
    ← sum_mul, sq, ← mul_assoc]
  --> ⊢ (∑ i ∈ s, ‖x i‖) * ε ≤ 2 * ↑n * ε * ε
  gcongr
  --> ⊢ ∑ i ∈ s, ‖x i‖ ≤ 2 * ↑n * ε
  nlinarith [show 0 ≤ ∑ i ∈ s, ‖x i‖ by positivity]

/-- **Exact modes near given ones**, by the method of Gram and Schmidt. -/
theorem exists_modes {v : ℕ → H} {n : ℕ} (hn : n ≤ 2000)
    (h : ∀ i k, v i ≠ 0 → ‖⟪v i, v k⟫ - if i = k then 1 else 0‖ ≤ 1e-11) :
    ∃ χ, IsModes χ ∧ (∀ i, χ i ∈ Submodule.span ℂ (Set.range v)) ∧ (∀ i, v i = 0 → χ i = 0) ∧
      ∀ i < n, projBeyond χ n (v i) = 0 ∧ ‖χ i - v i‖ ≤ 1.5e-9 := by
  have modes : IsModes (gramSchmidtNormed ℂ v) :=
    ⟨fun i j ne => by
        --> i j : ℕ;  ne : i ≠ j  ⊢ (fun i j => ⟪gramSchmidtNormed ℂ v i, gramSchmidtNormed ℂ v j⟫ = 0) i j
        simp only [gramSchmidtNormed, inner_smul_left, inner_smul_right,
          gramSchmidt_orthogonal ℂ v ne, mul_zero],
      fun i => (em _).imp_right gramSchmidtNormed_unit_length'⟩
  have zero (i) (e : v i = 0) : gramSchmidtNormed ℂ v i = 0 := by
    rw [gramSchmidtNormed, gramSchmidt_def]; /-> ⊢ (↑‖v i - ∑ i_1 < i, (ℂ ∙ gramSchmidt ℂ v i_1).starProjection (v i)‖)⁻¹ • (v i - ∑ i_1 < i, (ℂ ∙ gramSchmidt ℂ v i_1).starProjection (v i)) = 0 -/ simp [e]
  refine ⟨_, modes, fun i => ?_, zero, fun i hi => ⟨?_, ?_⟩⟩
  --> i : ℕ  ⊢ gramSchmidtNormed ℂ v i ∈ Submodule.span ℂ (Set.range v)
  · rw [← span_gramSchmidt, ← span_gramSchmidtNormed_range]; /-> ⊢ gramSchmidtNormed ℂ v i ∈ Submodule.span ℂ (Set.range (gramSchmidtNormed ℂ v)) -/ exact Submodule.subset_span ⟨i, rfl⟩
  --> i : ℕ;  hi : i < n  ⊢ (projBeyond (gramSchmidtNormed ℂ v) n) (v i) = 0
  · refine LinearMap.eqOn_span (f := (projBeyond _ n).toLinearMap) (g := 0) ?_
      (span_gramSchmidtNormed (𝕜 := ℂ) v _ ▸ mem_span_gramSchmidt ℂ v (le_refl i))
    --> ⊢ Set.EqOn (⇑↑(projBeyond (gramSchmidtNormed ℂ v) n)) (⇑0) (gramSchmidtNormed ℂ v '' Set.Iic i)
    rintro _ ⟨k, hk, rfl⟩
    --> k : ℕ;  hk : k ∈ Set.Iic i
    --> ⊢ ↑(projBeyond (gramSchmidtNormed ℂ v) n) (gramSchmidtNormed ℂ v k) = 0 (gramSchmidtNormed ℂ v k)
    exact ext_inner_right ℂ fun u => by
      --> u : H
      --> ⊢ ⟪↑(projBeyond (gramSchmidtNormed ℂ v) n) (gramSchmidtNormed ℂ v k), u⟫ = ⟪0 (gramSchmidtNormed ℂ v k), u⟫
      simp [inner_projBeyond_left, modes.inner_projBeyond, hk.out.trans_lt hi]
  --> i : ℕ;  hi : i < n  ⊢ ‖gramSchmidtNormed ℂ v i - v i‖ ≤ 15e-10
  by_cases e : v i = 0
  --> e : v i = 0
  · norm_num [zero i e, e]
  -- The orthogonal part is nearly the vector itself, and so has nearly the norm 1.
  --> e : ¬v i = 0
  have le : (i : ℝ) ≤ 2000 := mod_cast hi.le.trans hn
  have near : ‖v i - gramSchmidt ℂ v i‖ ≤ 7e-10 := le_of_sq_le_sq
    ((norm_sub_gramSchmidt_sq (by linarith) (by norm_num) h).trans (by linarith)) (by norm_num)
  have unit := abs_le.1 ((RCLike.abs_re_le_norm _).trans (h i i e))
  --> unit : -1e-11 ≤ RCLike.re (⟪v i, v i⟫ - if i = i then 1 else 0) ∧ RCLike.re (⟪v i, v i⟫ - if i = i then 1 else 0) ≤ 1e-11
  simp only [ite_true, map_sub, RCLike.one_re, ← norm_sq_eq_re_inner] at unit
  --> unit : -1e-11 ≤ ‖v i‖ ^ 2 - 1 ∧ ‖v i‖ ^ 2 - 1 ≤ 1e-11
  have size : |1 - ‖gramSchmidt ℂ v i‖| ≤ 1e-10 + 7e-10 :=
    (abs_sub_le _ ‖v i‖ _).trans
      (add_le_add (abs_le.2 (by constructor <;> nlinarith [norm_nonneg (v i)]))
        ((abs_norm_sub_norm_le ..).trans near))
  have ne : ‖gramSchmidt ℂ v i‖ ≠ 0 := fun e => by norm_num [e] at size
  have : gramSchmidtNormed ℂ v i - v i =
      ((1 - ‖gramSchmidt ℂ v i‖) / ‖gramSchmidt ℂ v i‖) • gramSchmidt ℂ v i -
        (v i - gramSchmidt ℂ v i) := by
    rw [sub_div, div_self ne, gramSchmidtNormed]; /-> ⊢ (↑‖gramSchmidt ℂ v i‖)⁻¹ • gramSchmidt ℂ v i - v i = (1 / ‖gramSchmidt ℂ v i‖ - 1) • gramSchmidt ℂ v i - (v i - gramSchmidt ℂ v i) -/ match_scalars <;> simp
  grw [this, norm_sub_le, near, norm_smul, norm_div, norm_norm, div_mul_cancel₀ _ ne,
    Real.norm_eq_abs, size]
  --> ⊢ 1e-10 + 7e-10 + 7e-10 ≤ 15e-10
  norm_num

end Jellium.Math

end

end Jellium.Math.Operator.Span

section Jellium.Math.Operator.RowSums

/-!
# Bounds on matrices, from the sums of their rows

Schur's test is nearly sharp if a matrix has no cancellations, or is nearly diagonal. We use it for
the norms of a matrix's blocks, and to prove Bessel's inequality with weights.

The main statements are `quadForm_le` and `weighted_bessel`.
-/

open Finset
open scoped ComplexConjugate ComplexInnerProductSpace

namespace Jellium.Math

variable {ι κ H : Type*} [NormedAddCommGroup H] [InnerProductSpace ℂ H] {s : Finset ι}
  {c w : ι → ℝ} {α θ : ℝ}

/-- Cauchy's inequality for two terms. -/
theorem add_mul_sq_le (hα : 0 < α) (hθ : 0 < θ) (x e y : ℝ) :
    (x + e * y) ^ 2 ≤ (α + e ^ 2 / θ) * (x ^ 2 / α + θ * y ^ 2) := by
  field_simp; /-> ⊢ (x + e * y) ^ 2 * α * θ ≤ (α * θ + e ^ 2) * (x ^ 2 + y ^ 2 * α * θ) -/ linarith [sq_nonneg (e * x - α * θ * y)]

/-- Terms with small errors `y` need slightly larger denominators. -/
theorem sum_add_sq_le {y : ι → ℂ} {e r : ℝ} (pos : ∀ i ∈ s, 0 < c i) (hθ : 0 < θ)
    (small : rss s y ≤ e * r) (x : ι → ℝ) :
    ∑ i ∈ s, (x i + ‖y i‖) ^ 2 / (c i + e ^ 2 / θ) ≤ ∑ i ∈ s, x i ^ 2 / c i + θ * r ^ 2 := by
  replace small := rss_sq.symm.trans_le (pow_le_pow_left₀ rss_nonneg small 2)
  --> small : ∑ i ∈ s, ‖y i‖ ^ 2 ≤ (e * r) ^ 2
  have total : ∑ i ∈ s, (‖y i‖ / e) ^ 2 ≤ r ^ 2 := by
    simp only [div_pow, ← sum_div]
    --> ⊢ (∑ i ∈ s, ‖y i‖ ^ 2) / e ^ 2 ≤ r ^ 2
    exact div_le_of_le_mul₀ (sq_nonneg e) (sq_nonneg r) (by linarith)
  grw [← total, mul_sum, ← sum_add_distrib]
  --> ⊢ ∑ i ∈ s, (x i + ‖y i‖) ^ 2 / (c i + e ^ 2 / θ) ≤ ∑ x_1 ∈ s, (x x_1 ^ 2 / c x_1 + θ * (‖y x_1‖ / e) ^ 2)
  gcongr with i hi
  --> i : ι;  hi : i ∈ s  ⊢ (x i + ‖y i‖) ^ 2 / (c i + e ^ 2 / θ) ≤ x i ^ 2 / c i + θ * (‖y i‖ / e) ^ 2
  have := pos i hi
  --> this : 0 < c i
  grw [div_le_iff₀' (by positivity), ← add_mul_sq_le this hθ,
    mul_div_cancel_of_imp' fun zero => by
      --> zero : e = 0  ⊢ ‖y i‖ = 0
      simpa [zero] using (single_le_sum (fun i _ => sq_nonneg ‖y i‖) hi).trans small]

/-- **Schur's test**, with the weights `w`: a symmetric matrix with no negative entries lies below
the diagonal matrix of its weighted row sums. -/
theorem schur_test {a : ι → ι → ℝ} (pos : ∀ i j, 0 ≤ a i j) (symm : ∀ i j, a i j = a j i)
    (rows : ∀ i ∈ s, 0 < w i ∧ ∑ j ∈ s, a i j * w j ≤ c i * w i) (x : ι → ℝ) :
    ∑ i ∈ s, ∑ j ∈ s, a i j * (x i * x j) ≤ ∑ i ∈ s, c i * x i ^ 2 := by
  let F (i j) := a i j * w j * (x i ^ 2 / w i)
  trans ∑ i ∈ s, ∑ j ∈ s, (F i j + F j i) / 2
  --> ⊢ ∑ i ∈ s, ∑ j ∈ s, a i j * (x i * x j) ≤ ∑ i ∈ s, ∑ j ∈ s, (F i j + F j i) / 2
  · gcongr with i hi j hj
    --> i : ι;  hi : i ∈ s;  j : ι;  hj : j ∈ s  ⊢ a i j * (x i * x j) ≤ (F i j + F j i) / 2
    obtain ⟨_, _⟩ := And.intro (rows i hi).1 (rows j hj).1
    --> left✝ : 0 < w i;  right✝ : 0 < w j
    simp only [F, symm j i]; field_simp
    --> ⊢ a i j * x i * x j * w j * w i * 2 ≤ a i j * (x i ^ 2 * w j ^ 2 + x j ^ 2 * w i ^ 2)
    linarith [mul_nonneg (pos i j) (sq_nonneg (x i * w j - x j * w i))]
  --> ⊢ ∑ i ∈ s, ∑ j ∈ s, (F i j + F j i) / 2 ≤ ∑ i ∈ s, c i * x i ^ 2
  simp only [← sum_div, sum_add_distrib]
  --> ⊢ (∑ x ∈ s, ∑ x_1 ∈ s, F x x_1 + ∑ x ∈ s, ∑ x_1 ∈ s, F x_1 x) / 2 ≤ ∑ i ∈ s, c i * x i ^ 2
  rw [← sum_comm (f := F), add_self_div_two]
  --> ⊢ ∑ x ∈ s, ∑ x_1 ∈ s, F x x_1 ≤ ∑ i ∈ s, c i * x i ^ 2
  refine sum_le_sum fun i hi => ?_
  --> i : ι;  hi : i ∈ s  ⊢ ∑ x ∈ s, F i x ≤ c i * x i ^ 2
  obtain ⟨_, le⟩ := rows i hi
  --> left✝ : 0 < w i;  le : ∑ j ∈ s, a i j * w j ≤ c i * w i
  grw [← sum_mul, le]
  --> ⊢ c i * w i * (x i ^ 2 / w i) ≤ c i * x i ^ 2
  exact le_of_eq (by field)

/-- Schur's test for a matrix of blocks, applied to their Hilbert-Schmidt norms. -/
theorem quadForm_le {t : ι → Finset κ} {a : (Σ _ : ι, κ) → (Σ _ : ι, κ) → ℝ}
    (symm : ∀ x y, a x y = a y x)
    (rows : ∀ i ∈ s,
      0 < w i ∧ ∑ j ∈ s, √(∑ n ∈ t i, ∑ p ∈ t j, a ⟨i, n⟩ ⟨j, p⟩ ^ 2) * w j ≤ α * w i)
    (x : (Σ _ : ι, κ) → ℂ) : quadForm (s.sigma t) a x ≤ α * rss (s.sigma t) x ^ 2 := by
  refine le_trans ?_ ((schur_test (c := fun _ => α) (fun _ _ => Real.sqrt_nonneg _)
    (fun i j => by rw [sum_comm]; simp only [symm]) rows fun i => rss (t i) (x ⟨i, ·⟩)).trans_eq
    (by simp only [rss_sq, sum_sigma, ← mul_sum]))
  --> ⊢ quadForm (s.sigma t) a x ≤ ∑ i ∈ s, ∑ j ∈ s, √(∑ n ∈ t i, ∑ p ∈ t j, a ⟨i, n⟩ ⟨j, p⟩ ^ 2) * ((rss (t i) fun x_1 => x ⟨i, x_1⟩) * rss (t j) fun x_1 => x ⟨j, x_1⟩)
  simp only [quadForm, sum_sigma, sum_comm (s := t _) (t := s)]
  --> ⊢ ∑ x_1 ∈ s, ∑ y ∈ s, ∑ x_2 ∈ t x_1, ∑ s ∈ t y, a ⟨x_1, x_2⟩ ⟨y, s⟩ * ((starRingEnd ℂ) (x ⟨x_1, x_2⟩) * x ⟨y, s⟩).re ≤ …
  gcongr with i _ j
  --> i : ι;  a✝¹ : i ∈ s;  j : ι;  a✝ : j ∈ s
  --> ⊢ ∑ x_1 ∈ t i, ∑ s ∈ t j, a ⟨i, x_1⟩ ⟨j, s⟩ * ((starRingEnd ℂ) (x ⟨i, x_1⟩) * x ⟨j, s⟩).re ≤ …
  rw [rss, rss, ← Real.sqrt_mul (x := ∑ _ ∈ _, ‖_‖ ^ 2) (by positivity), sum_mul_sum]
  --> ⊢ … ≤ … * √(∑ i_1 ∈ t i, ∑ j_1 ∈ t j, ‖x ⟨i, i_1⟩‖ ^ 2 * ‖x ⟨j, j_1⟩‖ ^ 2)
  simp only [← sum_product', ← mul_pow]
  --> ⊢ ∑ x_1 ∈ t i ×ˢ t j, a ⟨i, x_1.1⟩ ⟨j, x_1.2⟩ * ((starRingEnd ℂ) (x ⟨i, x_1.1⟩) * x ⟨j, x_1.2⟩).re ≤ √(∑ x ∈ t i ×ˢ t j, a ⟨i, x.1⟩ ⟨j, x.2⟩ ^ 2) * √(∑ x_1 ∈ t i ×ˢ t j, (‖x ⟨i, x_1.1⟩‖ * ‖x ⟨j, x_1.2⟩‖) ^ 2)
  grw [Real.sum_mul_le_sqrt_mul_sqrt]
  --> ⊢ √(∑ i_1 ∈ t i ×ˢ t j, a ⟨i, i_1.1⟩ ⟨j, i_1.2⟩ ^ 2) * √(∑ i_1 ∈ t i ×ˢ t j, ((starRingEnd ℂ) (x ⟨i, i_1.1⟩) * x ⟨j, i_1.2⟩).re ^ 2) ≤ …
  gcongr _ * √(∑ _ ∈ _, ?_)
  --> x✝ : κ × κ;  a✝ : x✝ ∈ t i ×ˢ t j
  --> ⊢ ((starRingEnd ℂ) (x ⟨i, x✝.1⟩) * x ⟨j, x✝.2⟩).re ^ 2 ≤ (‖x ⟨i, x✝.1⟩‖ * ‖x ⟨j, x✝.2⟩‖) ^ 2
  grw [← sq_abs, Complex.abs_re_le_norm, norm_mul, Complex.norm_conj]

/-- **Bessel's inequality with weights**, and with room for an operator `M`. The terms of a row are
those of a polynomial in `M`, which exceeds the inverse of `1 - M / α`. -/
theorem weighted_bessel {M : H →L[ℂ] H} {R : ι → H} {peak : ℝ} (symm : ∀ v w, ⟪M v, w⟫ = ⟪v, M w⟫)
    (le : ∀ v, ⟪v, M v⟫.re ≤ peak * ‖v‖ ^ 2) (pos : 0 < α) (lt : peak < α)
    (rows : ∀ i ∈ s,
      ∑ j ∈ s, ‖⟪R i, R j⟫ + (⟪R i, M (R j)⟫ + ⟪M (R i), M (R j)⟫ / (α - peak : ℝ)) / α‖ < c i)
    (v : H) : ∑ i ∈ s, ‖⟪R i, v⟫‖ ^ 2 / c i + ⟪v, M v⟫.re / α ≤ ‖v‖ ^ 2 := by
  rw [← sub_pos] at lt
  --> lt : 0 < α - peak
  let W := 1 + (α : ℂ)⁻¹ • (M + ((α - peak : ℝ) : ℂ)⁻¹ • (M * M))
  have form (u u' : H) : ⟪u, W u'⟫ = ⟪u, u'⟫ + (⟪u, M u'⟫ + ⟪M u, M u'⟫ / (α - peak : ℝ)) / α := by
    simp [W, symm, div_eq_inv_mul, mul_add]
  -- We test the inequality with the combination `y`, for which Gershgorin's bound suffices.
  obtain ⟨y, hy⟩ : ∃ y, y = ∑ i ∈ s, (⟪R i, v⟫ / c i) • R i := ⟨_, rfl⟩
  have paired : ⟪y, v⟫.re = ∑ i ∈ s, ‖⟪R i, v⟫‖ ^ 2 / c i := by
    simp only [hy, sum_inner, inner_smul_left, map_div₀, Complex.conj_ofReal, div_mul_eq_mul_div,
      Complex.conj_mul']
    --> ⊢ (∑ x ∈ s, ↑‖⟪R x, v⟫‖ ^ 2 / ↑(c x)).re = ∑ i ∈ s, ‖⟪R i, v⟫‖ ^ 2 / c i
    norm_cast
  have small : ⟪y, W y⟫.re ≤ ∑ i ∈ s, ‖⟪R i, v⟫‖ ^ 2 / c i := by
    refine le_trans ?_ ((schur_test (a := fun i j => ‖⟪R i, W (R j)⟫‖) (w := 1) (c := c)
      (fun _ _ => norm_nonneg _)
      (fun i j => by rw [← Complex.norm_conj]; simp only [form]; /-> i j : ι  ⊢ ‖(starRingEnd ℂ) (⟪R i, R j⟫ + (⟪R i, M (R j)⟫ + ⟪M (R i), M (R j)⟫ / ↑(α - peak)) / ↑α)‖ = ‖⟪R j, R i⟫ + (⟪R j, M (R i)⟫ + ⟪M (R j), M (R i)⟫ / ↑(α - peak)) / ↑α‖ -/ simp [symm])
      (fun i hi => by simpa [form] using (rows i hi).le) fun i => ‖⟪R i, v⟫ / c i‖).trans_eq
      (sum_congr rfl fun i _ => by by_cases e : c i = 0 <;> simp [div_pow, e, field]))
    --> ⊢ ⟪y, W y⟫.re ≤ ∑ i ∈ s, ∑ j ∈ s, ‖⟪R i, W (R j)⟫‖ * (‖⟪R i, v⟫ / ↑(c i)‖ * ‖⟪R j, v⟫ / ↑(c j)‖)
    grw [Complex.re_le_norm, hy, sum_inner, map_sum]
    --> ⊢ ‖∑ i ∈ s, ⟪(⟪R i, v⟫ / ↑(c i)) • R i, ∑ x ∈ s, W ((⟪R x, v⟫ / ↑(c x)) • R x)⟫‖ ≤ …
    simp only [inner_sum, map_smul, inner_smul_left, inner_smul_right]
    --> ⊢ ‖∑ x ∈ s, ∑ x_1 ∈ s, ⟪R x_1, v⟫ / ↑(c x_1) * ((starRingEnd ℂ) (⟪R x, v⟫ / ↑(c x)) * ⟪R x, W (R x_1)⟫)‖ ≤ …
    exact norm_sum_le_of_le _ fun i _ =>
      norm_sum_le_of_le _ fun j _ => le_of_eq <| by simp only [norm_mul, Complex.norm_conj]; /-> i : ι;  x✝¹ : i ∈ s;  j : ι;  x✝ : j ∈ s  ⊢ ‖⟪R j, v⟫ / ↑(c j)‖ * (‖⟪R i, v⟫ / ↑(c i)‖ * ‖⟪R i, W (R j)⟫‖) = … -/ ring
  -- The rest is a square, and the bound on `M` for the difference.
  have square := sq_nonneg ‖((α - peak : ℝ) : ℂ) • (v - y) - M y‖
  --> square : 0 ≤ ‖↑(α - peak) • (v - y) - M y‖ ^ 2
  have bound := le (v - y)
  --> bound : ⟪v - y, M (v - y)⟫.re ≤ peak * ‖v - y‖ ^ 2
  have swap (u u' : H) : ⟪u, u'⟫.re = ⟪u', u⟫.re := inner_re_symm (𝕜 := ℂ) u u'
  rw [← paired] at small ⊢
  --> small : ⟪y, W y⟫.re ≤ ⟪y, v⟫.re  ⊢ ⟪y, v⟫.re + ⟪v, M v⟫.re / α ≤ ‖v‖ ^ 2
  simp only [form, norm_sq_eq_re_inner (𝕜 := ℂ), RCLike.re_to_complex, map_sub, inner_sub_left,
    inner_sub_right, inner_smul_left, inner_smul_right, Complex.conj_ofReal, Complex.sub_re,
    Complex.add_re, Complex.re_ofReal_mul, Complex.div_ofReal_re, swap v y, swap v (M y),
    symm] at square bound small ⊢
  --> square : 0 ≤ (α - peak) * ((α - peak) * (⟪v, v⟫.re - ⟪y, v⟫.re) - ⟪y, M v⟫.re - ((α - peak) * (⟪y, v⟫.re - ⟪y, y⟫.re) - ⟪y, M y⟫.re)) - ((α - peak) * (⟪y, M v⟫.re - ⟪y, M y⟫.re) - ⟪y, M (M y)⟫.re)
  --> bound : ⟪v, M v⟫.re - ⟪y, M v⟫.re - (⟪y, M v⟫.re - ⟪y, M y⟫.re) ≤ peak * (⟪v, v⟫.re - ⟪y, v⟫.re - (⟪y, v⟫.re - ⟪y, y⟫.re))
  --> small : ⟪y, y⟫.re + (⟪y, M y⟫.re + ⟪y, M (M y)⟫.re / (α - peak)) / α ≤ ⟪y, v⟫.re
  --> ⊢ ⟪y, v⟫.re + ⟪v, M v⟫.re / α ≤ ⟪v, v⟫.re
  linear_combination (norm := skip) small + bound / α + square / (α * (α - peak))
  exact le_of_eq (by field)

end Jellium.Math

end Jellium.Math.Operator.RowSums

section Jellium.Math.Operator.Strengths

/-!
# Operators that are small outside a few modes

An amplitude is a contraction, followed by a *diagonal* operator that multiplies each mode by its
strength. So the later modes hardly matter, either for vectors or for the trace of a square.

This holds in any Hilbert space. The main statements are `IsModes.norm_modeDiagonal_le`,
`IsModes.sum_modeDiagonal_le` and `IsModes.norm_trace_sub_le`.
-/

open Finset
open scoped ComplexConjugate ComplexInnerProductSpace

noncomputable section

namespace Jellium.Math

variable {H : Type*} [NormedAddCommGroup H] [InnerProductSpace ℂ H] {χ ψ : ℕ → H} {i k l m n : ℕ}
  {s t : ℕ → ℝ} {a : ℝ} {v w : H} {Y : H →L[ℂ] H}

/-- Multiplies each of the first `n` modes by `s i`, and all that lies beyond them by `s n`. -/
def modeDiagonal (χ : ℕ → H) (n : ℕ) (s : ℕ → ℝ) : H →L[ℂ] H :=
  ∑ i ∈ range n, (s i : ℂ) • ketBra (χ i) (χ i) + (s n : ℂ) • projBeyond χ n

theorem modeDiagonal_apply :
    modeDiagonal χ n s v =
      ∑ i ∈ range n, (s i * ⟪χ i, v⟫) • χ i + (s n : ℂ) • projBeyond χ n v := by
  simp [modeDiagonal, mul_smul, -Complex.coe_smul]

theorem inner_modeDiagonal_left : ⟪modeDiagonal χ n s v, w⟫ = ⟪v, modeDiagonal χ n s w⟫ := by
  simp only [modeDiagonal_apply, inner_add_left, inner_add_right, sum_inner, inner_sum,
    inner_smul_left, inner_smul_right, map_mul, Complex.conj_ofReal, inner_conj_symm,
    inner_projBeyond_left, mul_right_comm]

namespace IsModes

variable (h : IsModes χ)
include h

theorem norm_le (i : ℕ) : ‖χ i‖ ≤ 1 := by rcases h.unit i with e | e <;> simp [e]

theorem projBeyond_mode (hi : i < n) : projBeyond χ n (χ i) = 0 :=
  ext_inner_right ℂ fun v => by simp [inner_projBeyond_left, h.inner_projBeyond, hi]

theorem norm_projBeyond_sq (le : k ≤ n) (v : H) :
    ‖projBeyond χ k v‖ ^ 2 = rss (Ico k n) (⟪χ ·, v⟫) ^ 2 + ‖projBeyond χ n v‖ ^ 2 := by
  linarith [h.norm_sq_eq v k, h.norm_sq_eq v n, rss_sq (s := Ico k n) (x := (⟪χ ·, v⟫)),
    sum_range_add_sum_Ico (‖⟪χ ·, v⟫‖ ^ 2) le]

theorem norm_projBeyond_anti (le : k ≤ n) (v : H) : ‖projBeyond χ n v‖ ≤ ‖projBeyond χ k v‖ :=
  le_of_sq_le_sq (h.norm_projBeyond_sq le v ▸ le_add_of_nonneg_left (sq_nonneg _)) (norm_nonneg _)

/-- The distance of a vector from a combination of the first modes. -/
theorem norm_sub_sq_le (n : ℕ) (x : ℕ → ℂ) (v : H) :
    ‖v - ∑ i ∈ range n, x i • χ i‖ ^ 2 ≤
      rss (range n) (fun i => ⟪χ i, v⟫ - x i) ^ 2 + ‖projBeyond χ n v‖ ^ 2 := by
  rw [h.norm_sq_eq _ n, rss_sq]
  --> ⊢ ∑ i ∈ range n, ‖⟪χ i, v - ∑ i ∈ range n, x i • χ i⟫‖ ^ 2 + ‖(projBeyond χ n) (v - ∑ i ∈ range n, x i • χ i)‖ ^ 2 ≤ ∑ i ∈ range n, ‖⟪χ i, v⟫ - x i‖ ^ 2 + ‖(projBeyond χ n) v‖ ^ 2
  refine add_le_add (sum_le_sum fun i hi => ?_) ?_
  --> i : ℕ;  hi : i ∈ range n  ⊢ ‖⟪χ i, v - ∑ i ∈ range n, x i • χ i⟫‖ ^ 2 ≤ ‖⟪χ i, v⟫ - x i‖ ^ 2
  · by_cases e : χ i = 0
    --> e : χ i = 0
    · simp [e]
    --> e : ¬χ i = 0
    · rw [inner_sub_right, h.inner_sum _ _ _ (absurd · e), ite_eq_left hi]
  --> ⊢ ‖(projBeyond χ n) (v - ∑ i ∈ range n, x i • χ i)‖ ^ 2 ≤ ‖(projBeyond χ n) v‖ ^ 2
  · rw [map_sub, map_sum, sum_eq_zero fun i hi => by simp [h.projBeyond_mode (mem_range.1 hi)],
      sub_zero]

theorem inner_modeDiagonal (hi : i < n) : ⟪χ i, modeDiagonal χ n s v⟫ = s i * ⟪χ i, v⟫ := by
  rw [modeDiagonal_apply, inner_add_right, h.inner_sum _ _ _ (by simp [·]), inner_smul_right]
  --> ⊢ (if i ∈ range n then ↑(s i) * ⟪χ i, v⟫ else 0) + ↑(s n) * ⟪χ i, (projBeyond χ n) v⟫ = ↑(s i) * ⟪χ i, v⟫
  simp [h.inner_projBeyond, hi]

theorem modeDiagonal_mode (hi : i < n) : modeDiagonal χ n s (χ i) = (s i : ℂ) • χ i :=
  ext_inner_right ℂ fun v => by
    --> ⊢ ⟪(modeDiagonal χ n s) (χ i), v⟫ = ⟪↑(s i) • χ i, v⟫
    rw [inner_modeDiagonal_left, h.inner_modeDiagonal hi, inner_smul_left, Complex.conj_ofReal]

theorem projBeyond_modeDiagonal :
    projBeyond χ n (modeDiagonal χ n s v) = (s n : ℂ) • projBeyond χ n v := by
  rw [projBeyond_apply, sum_congr rfl fun i hi => by rw [h.inner_modeDiagonal (mem_range.1 hi)],
    modeDiagonal_apply, add_sub_cancel_left]

theorem modeDiagonal_inv (pos : ∀ i ≤ n, 0 < s i) :
    modeDiagonal χ n s (modeDiagonal χ n s⁻¹ v) = v := by
  rw [modeDiagonal_apply, h.projBeyond_modeDiagonal, ← eq_sub_iff_add_eq', smul_smul]
  --> ⊢ (↑(s n) * ↑(s⁻¹ n)) • (projBeyond χ n) v = v - ∑ i ∈ range n, (↑(s i) * ⟪χ i, (modeDiagonal χ n s⁻¹) v⟫) • χ i
  convert projBeyond_apply (χ := χ) (n := n) v using 3 with i hi
  --> ⊢ (↑(s n) * ↑(s⁻¹ n)) • (projBeyond χ n) v = (projBeyond χ n) v
  · simp [(pos n le_rfl).ne']
  --> i : ℕ;  hi : i ∈ range n  ⊢ (↑(s i) * ⟪χ i, (modeDiagonal χ n s⁻¹) v⟫) • χ i = ⟪χ i, v⟫ • χ i
  · simp [h.inner_modeDiagonal (mem_range.1 hi), (pos i (mem_range.1 hi).le).ne']

theorem norm_modeDiagonal_sq (le : k ≤ n) :
    ‖projBeyond χ k (modeDiagonal χ n s v)‖ ^ 2 =
      ∑ i ∈ Ico k n, s i ^ 2 * ‖⟪χ i, v⟫‖ ^ 2 + s n ^ 2 * ‖projBeyond χ n v‖ ^ 2 := by
  rw [h.norm_projBeyond_sq le, rss_sq, h.projBeyond_modeDiagonal]
  --> ⊢ ∑ i ∈ Ico k n, ‖⟪χ i, (modeDiagonal χ n s) v⟫‖ ^ 2 + ‖↑(s n) • (projBeyond χ n) v‖ ^ 2 = …
  exact congrArg₂ _
    (sum_congr rfl fun i hi => by simp [h.inner_modeDiagonal (mem_Ico.1 hi).2, mul_pow])
    (by simp [norm_smul, mul_pow])

/-- Beyond the first `k` modes, a diagonal operator is bounded by its later strengths. -/
theorem norm_modeDiagonal_le (le : k ≤ n) (small : ∀ i ∈ Icc k n, |s i| ≤ a) :
    ‖projBeyond χ k (modeDiagonal χ n s v)‖ ≤ a * ‖projBeyond χ k v‖ := by
  have last := small n (by simpa)
  --> last : |s n| ≤ a
  refine le_of_sq_le_sq ?_ (mul_nonneg ((abs_nonneg _).trans last) (norm_nonneg _))
  --> ⊢ ‖(projBeyond χ k) ((modeDiagonal χ n s) v)‖ ^ 2 ≤ (a * ‖(projBeyond χ k) v‖) ^ 2
  simp only [h.norm_modeDiagonal_sq le, ↓← sq_abs (s _)]
  --> ⊢ ∑ x ∈ Ico k n, |s x| ^ 2 * ‖⟪χ x, v⟫‖ ^ 2 + |s n| ^ 2 * ‖(projBeyond χ n) v‖ ^ 2 ≤ (a * ‖(projBeyond χ k) v‖) ^ 2
  rw [mul_pow, h.norm_projBeyond_sq le, rss_sq, mul_add, mul_sum]
  --> ⊢ … ≤ ∑ i ∈ Ico k n, a ^ 2 * ‖⟪χ i, v⟫‖ ^ 2 + a ^ 2 * ‖(projBeyond χ n) v‖ ^ 2
  gcongr with i hi
  --> i : ℕ;  hi : i ∈ Ico k n  ⊢ |s i| ≤ a
  exact small i (Ico_subset_Icc_self hi)

/-- What the later modes `ψ` of one diagonal operator give under another. For the first `k` modes
`χ` we turn the matrix round. For the others we use only that its rows and columns are short. -/
theorem sum_modeDiagonal_le (h' : IsModes ψ) (hk : k ≤ n) (hl : l ≤ m) :
    ∑ j ∈ Ico l m, t j ^ 2 * ‖modeDiagonal χ n s (ψ j)‖ ^ 2 ≤
      ∑ i ∈ range k, s i ^ 2 * ‖projBeyond ψ l (modeDiagonal ψ m t (χ i))‖ ^ 2 +
        (√(∑ i ∈ Ico k n, ‖χ i‖ ^ 2 * s i ^ 4) * √(∑ j ∈ Ico l m, ‖ψ j‖ ^ 2 * t j ^ 4) +
          s n ^ 2 * ∑ j ∈ Ico l m, ‖ψ j‖ ^ 2 * t j ^ 2) := by
  have whole (v) := h.norm_modeDiagonal_sq (s := s) (v := v) n.zero_le
  --> whole : ∀ (v : H), ‖(projBeyond χ 0) ((modeDiagonal χ n s) v)‖ ^ 2 = ∑ i ∈ Ico 0 n, s i ^ 2 * ‖⟪χ i, v⟫‖ ^ 2 + s n ^ 2 * ‖(projBeyond χ n) v‖ ^ 2
  simp only [projBeyond_zero, one_apply_eq_self, ← range_eq_Ico,
    ← sum_range_add_sum_Ico _ hk] at whole
  --> whole : ∀ (v : H), ‖(modeDiagonal χ n s) v‖ ^ 2 = ∑ k ∈ range k, s k ^ 2 * ‖⟪χ k, v⟫‖ ^ 2 + ∑ k ∈ Ico k n, s k ^ 2 * ‖⟪χ k, v⟫‖ ^ 2 + s n ^ 2 * ‖(projBeyond χ n) v‖ ^ 2
  simp only [whole, mul_add, sum_add_distrib, mul_sum, add_assoc, sum_comm (s := Ico l m)]
  --> ⊢ ∑ y ∈ range k, ∑ x ∈ Ico l m, t x ^ 2 * (s y ^ 2 * ‖⟪χ y, ψ x⟫‖ ^ 2) + (∑ y ∈ Ico k n, ∑ x ∈ Ico l m, t x ^ 2 * (s y ^ 2 * ‖⟪χ y, ψ x⟫‖ ^ 2) + ∑ x ∈ Ico l m, t x ^ 2 * (s n ^ 2 * ‖(projBeyond χ n) (ψ x)‖ ^ 2)) ≤ … + (… + ∑ i ∈ Ico l m, s n ^ 2 * (‖ψ i‖ ^ 2 * t i ^ 2))
  refine add_le_add (sum_le_sum fun i _ => ?_) (add_le_add ?_ (sum_le_sum fun j _ => ?_))
  --> i : ℕ;  x✝ : i ∈ range k  ⊢ ∑ x ∈ Ico l m, t x ^ 2 * (s i ^ 2 * ‖⟪χ i, ψ x⟫‖ ^ 2) ≤ …
  · grw [h'.norm_modeDiagonal_sq hl, ← sq_nonneg (t m)]
    --> ⊢ … ≤ s i ^ 2 * (∑ i_1 ∈ Ico l m, t i_1 ^ 2 * ‖⟪ψ i_1, χ i⟫‖ ^ 2 + 0 * ‖(projBeyond ψ m) (χ i)‖ ^ 2)
    simp [mul_sum, norm_inner_symm (χ i), mul_left_comm]
  --> ⊢ ∑ y ∈ Ico k n, ∑ x ∈ Ico l m, t x ^ 2 * (s y ^ 2 * ‖⟪χ y, ψ x⟫‖ ^ 2) ≤ √(∑ i ∈ Ico k n, ‖χ i‖ ^ 2 * s i ^ 4) * √(∑ j ∈ Ico l m, ‖ψ j‖ ^ 2 * t j ^ 4)
  · have cauchy := Real.sum_mul_le_sqrt_mul_sqrt (Ico k n ×ˢ Ico l m)
      (fun p => ‖⟪ψ p.2, χ p.1⟫‖ * s p.1 ^ 2) fun p => ‖⟪χ p.1, ψ p.2⟫‖ * t p.2 ^ 2
    --> cauchy : ∑ i ∈ Ico k n ×ˢ Ico l m, ‖⟪ψ i.2, χ i.1⟫‖ * s i.1 ^ 2 * (‖⟪χ i.1, ψ i.2⟫‖ * t i.2 ^ 2) ≤ √(∑ i ∈ Ico k n ×ˢ Ico l m, (‖⟪ψ i.2, χ i.1⟫‖ * s i.1 ^ 2) ^ 2) * √(∑ i ∈ Ico k n ×ˢ Ico l m, (‖⟪χ i.1, ψ i.2⟫‖ * t i.2 ^ 2) ^ 2)
    rw [sum_product, sum_product, sum_product_right] at cauchy
    --> cauchy : ∑ x ∈ Ico k n, ∑ y ∈ Ico l m, ‖⟪ψ (x, y).2, χ (x, y).1⟫‖ * s (x, y).1 ^ 2 * (‖⟪χ (x, y).1, ψ (x, y).2⟫‖ * t (x, y).2 ^ 2) ≤ √(∑ x ∈ Ico k n, ∑ y ∈ Ico l m, (‖⟪ψ (x, y).2, χ (x, y).1⟫‖ * s (x, y).1 ^ 2) ^ 2) * √(∑ y ∈ Ico l m, ∑ x ∈ Ico k n, (‖⟪χ (x, y).1, ψ (x, y).2⟫‖ * t (x, y).2 ^ 2) ^ 2)
    simp only [mul_pow, ← sum_mul, ← pow_mul, ← rss_sq] at cauchy
    --> cauchy : ∑ x ∈ Ico k n, ∑ x_1 ∈ Ico l m, ‖⟪ψ x_1, χ x⟫‖ * s x ^ 2 * (‖⟪χ x, ψ x_1⟫‖ * t x_1 ^ 2) ≤ √(∑ x ∈ Ico k n, (rss (Ico l m) fun i => ⟪ψ i, χ x⟫) ^ 2 * s x ^ (2 * 2)) * √(∑ x ∈ Ico l m, (rss (Ico k n) fun i => ⟪χ i, ψ x⟫) ^ 2 * t x ^ (2 * 2))
    refine le_of_eq_of_le (by congr! 2; rw [norm_inner_symm (ψ _)]; ring) (cauchy.trans ?_)
    --> ⊢ √(∑ x ∈ Ico k n, (rss (Ico l m) fun i => ⟪ψ i, χ x⟫) ^ 2 * s x ^ (2 * 2)) * √(∑ x ∈ Ico l m, (rss (Ico k n) fun i => ⟪χ i, ψ x⟫) ^ 2 * t x ^ (2 * 2)) ≤ …
    have even (x : ℝ) : 0 ≤ x ^ (2 * 2) := (even_two_mul 2).pow_nonneg x
    gcongr
    --> x : ℕ;  a✝ : x ∈ Ico k n  ⊢ 0 ≤ s x ^ (2 * 2)
    exacts [even _, rss_nonneg, h'.rss_le .., even _, rss_nonneg, h.rss_le ..]
  --> j : ℕ;  x✝ : j ∈ Ico l m
  --> ⊢ t j ^ 2 * (s n ^ 2 * ‖(projBeyond χ n) (ψ j)‖ ^ 2) ≤ s n ^ 2 * (‖ψ j‖ ^ 2 * t j ^ 2)
  · grw [h.norm_projBeyond_le]
    --> ⊢ t j ^ 2 * (s n ^ 2 * ‖ψ j‖ ^ 2) ≤ s n ^ 2 * (‖ψ j‖ ^ 2 * t j ^ 2)
    linarith

variable [CompleteSpace H] (hY : IsHS Y)
include hY

/-- Parseval's identity for an operator. -/
theorem hsNorm_sq_eq (n : ℕ) :
    hsNorm Y ^ 2 = ∑ i ∈ range n, ‖Y (χ i)‖ ^ 2 + hsNorm (projBeyond χ n * star Y) ^ 2 := by
  refine hsNorm_star Y ▸ hY.star.hasSum_sq.unique ?_
  --> ⊢ HasSum (fun i => ‖(star Y) (fixedBasis i)‖ ^ 2) (∑ i ∈ range n, ‖Y (χ i)‖ ^ 2 + …)
  convert (hasSum_sum (s := range n) fun i _ => hasSum_coeff_sq (Y (χ i))).add
    (hY.star.mul_left (projBeyond χ n)).hasSum_sq using 2
  --> x✝ : BasisIndex H
  --> ⊢ ‖(star Y) (fixedBasis x✝)‖ ^ 2 = ∑ i ∈ range n, ‖⟪fixedBasis x✝, Y (χ i)⟫‖ ^ 2 + ‖(projBeyond χ n * star Y) (fixedBasis x✝)‖ ^ 2
  simp only [↓h.norm_sq_eq (star Y _) n, inner_star_apply, norm_inner_symm (Y _), mul_apply_eq_comp]

/-- The squared Hilbert-Schmidt norm of a product with a diagonal operator, mode by mode. -/
theorem hsNorm_modeDiagonal_le :
    hsNorm (Y * modeDiagonal χ n s) ^ 2 ≤
      ∑ i ∈ range n, s i ^ 2 * ‖Y (χ i)‖ ^ 2 + s n ^ 2 * hsNorm Y ^ 2 := by
  have last : projBeyond χ n * star (Y * modeDiagonal χ n s) =
      (s n : ℂ) • (projBeyond χ n * star Y) := by
    ext v
    --> v : H  ⊢ (projBeyond χ n * star (Y * modeDiagonal χ n s)) v = (↑(s n) • (projBeyond χ n * star Y)) v
    rw [star_mul, (LinearMap.IsSymmetric.isSelfAdjoint fun _ _ => inner_modeDiagonal_left).star_eq]
    --> ⊢ (projBeyond χ n * (modeDiagonal χ n s * star Y)) v = (↑(s n) • (projBeyond χ n * star Y)) v
    exact h.projBeyond_modeDiagonal
  rw [h.hsNorm_sq_eq (hY.mul_right _) n, last, hsNorm_smul, h.hsNorm_sq_eq hY n, mul_pow]
  --> ⊢ ∑ i ∈ range n, ‖(Y * modeDiagonal χ n s) (χ i)‖ ^ 2 + ‖↑(s n)‖ ^ 2 * hsNorm (projBeyond χ n * star Y) ^ 2 ≤ … + s n ^ 2 * (∑ i ∈ range n, ‖Y (χ i)‖ ^ 2 + hsNorm (projBeyond χ n * star Y) ^ 2)
  refine add_le_add (sum_le_sum fun i hi => ?_) ?_
  --> i : ℕ;  hi : i ∈ range n  ⊢ ‖(Y * modeDiagonal χ n s) (χ i)‖ ^ 2 ≤ s i ^ 2 * ‖Y (χ i)‖ ^ 2
  · simp [h.modeDiagonal_mode (mem_range.1 hi), norm_smul, mul_pow]
  --> ⊢ ‖↑(s n)‖ ^ 2 * hsNorm (projBeyond χ n * star Y) ^ 2 ≤ s n ^ 2 * (∑ i ∈ range n, ‖Y (χ i)‖ ^ 2 + hsNorm (projBeyond χ n * star Y) ^ 2)
  · simp [mul_add]
    --> ⊢ 0 ≤ s n ^ 2 * ∑ i ∈ range n, ‖Y (χ i)‖ ^ 2
    positivity

/-- **The trace of a square, from a corner of the matrix.** If we knew the corner exactly, we could
take `c j l = Y j l * Y l j` and `gain j l = ‖Y j l‖² + ‖Y l j‖²`. The error would then be the
squared norm of the rest of `Y`. For the proof we apply Bessel's inequality to `ω Y - Y*`, with the
worst phase `ω`. -/
theorem norm_trace_sub_le {c : ℕ → ℕ → ℂ} {gain : ℕ → ℕ → ℝ}
    (le : ∀ j < n, ∀ l < n, ∀ ω : ℂ,
      ‖ω‖ = 1 → gain j l - 2 * (ω * c j l).re ≤ ‖ω * ⟪χ j, Y (χ l)⟫ - conj ⟪χ l, Y (χ j)⟫‖ ^ 2) :
    ‖trace (Y ^ 2) - ∑ j ∈ range n, ∑ l ∈ range n, c j l‖ ≤
      hsNorm Y ^ 2 - (∑ j ∈ range n, ∑ l ∈ range n, gain j l) / 2 := by
  obtain ⟨ω, unit, e⟩ :=
    Complex.exists_norm_eq_mul_self (trace (Y ^ 2) - ∑ j ∈ range n, ∑ l ∈ range n, c j l)
  --> ω : ℂ;  unit : ‖ω‖ = 1
  --> e : ↑‖trace (Y ^ 2) - ∑ j ∈ range n, ∑ l ∈ range n, c j l‖ = ω * (trace (Y ^ 2) - ∑ j ∈ range n, ∑ l ∈ range n, c j l)
  have bessel : ∑ j ∈ range n, ∑ l ∈ range n, (gain j l - 2 * (ω * c j l).re) ≤
      hsNorm (ω • Y - star Y) ^ 2 := by
    grw [h.hsNorm_sq_eq ((hY.smul ω).sub hY.star) n, ← sq_nonneg (hsNorm _), add_zero, sum_comm]
    --> ⊢ ∑ y ∈ range n, ∑ x ∈ range n, (gain x y - 2 * (ω * c x y).re) ≤ ∑ i ∈ range n, ‖(ω • Y - star Y) (χ i)‖ ^ 2
    refine sum_le_sum fun l hl => ?_
    --> l : ℕ;  hl : l ∈ range n
    --> ⊢ ∑ x ∈ range n, (gain x l - 2 * (ω * c x l).re) ≤ ‖(ω • Y - star Y) (χ l)‖ ^ 2
    grw [h.norm_sq_eq _ n, ← sq_nonneg ‖projBeyond χ n _‖, add_zero]
    --> ⊢ ∑ x ∈ range n, (gain x l - 2 * (ω * c x l).re) ≤ ∑ i ∈ range n, ‖⟪χ i, (ω • Y - star Y) (χ l)⟫‖ ^ 2
    exact sum_le_sum fun j hj => by
      --> j : ℕ;  hj : j ∈ range n  ⊢ gain j l - 2 * (ω * c j l).re ≤ ‖⟪χ j, (ω • Y - star Y) (χ l)⟫‖ ^ 2
      simpa [inner_star_apply] using le j (mem_range.1 hj) l (mem_range.1 hl) ω unit
  rw [hsNorm_sub_rev, hY.star.hsNorm_sub_sq (hY.smul ω), hsNorm_star, hsNorm_smul, unit, hsInner,
    star_star, mul_smul_comm, trace_smul, ← sq] at bessel
  --> bessel : … ≤ hsNorm Y ^ 2 - 2 * (ω * trace (Y ^ 2)).re + (1 * hsNorm Y) ^ 2
  simp only [sum_sub_distrib, ← mul_sum, ← Complex.re_sum] at bessel
  --> bessel : ∑ x ∈ range n, ∑ x_1 ∈ range n, gain x x_1 - 2 * (ω * ∑ i ∈ range n, ∑ i_1 ∈ range n, c i i_1).re ≤ …
  apply_fun Complex.re at e
  --> e : (↑…).re = (ω * …).re
  rw [Complex.ofReal_re, mul_sub, Complex.sub_re] at e
  --> e : … = (ω * trace (Y ^ 2)).re - (ω * ∑ j ∈ range n, ∑ l ∈ range n, c j l).re
  linarith

end IsModes

end Jellium.Math

end

end Jellium.Math.Operator.Strengths

section Jellium.Math.Operator.FredholmTerms

/-!
# The terms of Fredholm's series, as kernels

Term `Dₙ` is the overlap of the parts of two kicked seas that have `n` pairs. Adding a pair to a
state of fermions gives at most the product of their norms, so `Dₙ₊₁ ≤ D₁ Dₙ` as kernels.

This file treats finite matrices, for which `Dₙ = minorSum n M / n!`.

## Main statements

* `hasSum_minorSum`: `det (1 + M)` is the sum of the `Dₙ`.
* `isPSD_minorSum_step`: the inequality.
-/

open Filter Topology Finset
open scoped Shortcuts ComplexConjugate ComplexOrder ComplexInnerProductSpace Nat

namespace Jellium.Math

variable {X ι : Type} {K D : X → X → ℂ}

section Finite

variable [Fintype ι]

/-- The principal minors of order `n`, each `n!` times. -/
def minorSum (n : ℕ) (M : Matrix ι ι ℂ) : ℂ := ∑ a : Fin n → ι, (M.submatrix a a).det

/-- Antisymmetrising one more vector can only shorten a product. -/
theorem isPSD_minorSum_step {M : X → X → Matrix ι ι ℂ}
    (h : IsPSD fun x y : X × ι => M x.1 y.1 y.2 x.2) (n : ℕ) :
    IsPSD fun x y => (n + 1) * ((M x y).trace * minorSum n (M x y)) - minorSum (n + 1) (M x y) := by
  have psd (a : Fin (n + 1) → ι) : IsPSD fun x y : X × Fin (n + 1) =>
      M x.1 y.1 (a y.2) (a x.2) *
        ((M x.1 y.1).submatrix (a ∘ y.2.succAbove) (a ∘ x.2.succAbove)).det :=
    (h.comp (Prod.map id a)).mul
      (h.det.comp fun (x : X × Fin (n + 1)) i => (x.1, a (x.2.succAbove i)))
  -- The difference is a sum of squares, each of which compares the places `0` and `k` of the new
  -- vector.
  refine ((IsPSD.sum univ fun k : Fin (n + 1) => .sum univ fun a =>
    (psd a).combine (fun _ => ![1, -(-1) ^ k.1]) fun x => ![(x, 0), (x, k)]).div_nat 2).congr
    fun x y => ?_
  --> x y : X
  --> ⊢ (∑ i, ∑ i_1, ∑ i_2, ∑ j, ![1, -(-1) ^ ↑i] i_2 * (starRingEnd ℂ) (![1, -(-1) ^ ↑i] j) * (M (![(x, 0), (x, i)] i_2).1 (![(y, 0), (y, i)] j).1 (i_1 (![(y, 0), (y, i)] j).2) (i_1 (![(x, 0), (x, i)] i_2).2) * ((M (![(x, 0), (x, i)] i_2).1 (![(y, 0), (y, i)] j).1).submatrix (i_1 ∘ (![(y, 0), (y, i)] j).2.succAbove) (i_1 ∘ (![(x, 0), (x, i)] i_2).2.succAbove)).det)) / ↑2 = …
  simp only [Fin.sum_univ_two, Matrix.cons_val]
  generalize M x y = N
  --> N : Matrix ι ι ℂ  ⊢ (long)
  have diag (k : Fin (n + 1)) :
      ∑ a : Fin (n + 1) → ι, N (a k) (a k) * (N.submatrix (a ∘ k.succAbove) (a ∘ k.succAbove)).det =
        N.trace * minorSum n N := by
    rw [Matrix.trace, minorSum, sum_mul_sum, ← Fintype.sum_prod_type']
    --> ⊢ … = ∑ x, N.diag x.1 * (N.submatrix x.2 x.2).det
    exact Fintype.sum_equiv (k.insertNthEquiv fun _ => ι).symm _ _ fun _ => rfl
  -- The cross terms are Laplace's expansions along the first row and column.
  have row : minorSum (n + 1) N = _ :=
    (sum_congr rfl fun _ _ => Matrix.det_succ_row_zero _).trans sum_comm
  --> row : minorSum (n + 1) N = ∑ y, ∑ x, (-1) ^ ↑y * N.submatrix x x 0 y * ((N.submatrix x x).submatrix Fin.succ y.succAbove).det
  --> ⊢ (long)
  have column : minorSum (n + 1) N = _ :=
    (sum_congr rfl fun _ _ => Matrix.det_succ_column_zero _).trans sum_comm
  --> column : minorSum (n + 1) N = ∑ y, ∑ x, (-1) ^ ↑y * N.submatrix x x y 0 * ((N.submatrix x x).submatrix y.succAbove Fin.succ).det
  --> ⊢ (long)
  simp only [Matrix.submatrix_apply, Matrix.submatrix_submatrix, mul_assoc,
    ← Fin.succAbove_zero] at row column
  --> row : minorSum (n + 1) N = ∑ x, ∑ x_1, (-1) ^ ↑x * (N (x_1 0) (x_1 x) * (N.submatrix (x_1 ∘ Fin.succAbove 0) (x_1 ∘ x.succAbove)).det)
  --> column : minorSum (n + 1) N = ∑ x, ∑ x_1, (-1) ^ ↑x * (N (x_1 x) (x_1 0) * (N.submatrix (x_1 ∘ x.succAbove) (x_1 ∘ Fin.succAbove 0)).det)
  --> ⊢ (long)
  simp only [map_one, map_neg, map_pow, one_mul, mul_one, neg_mul, mul_neg, neg_neg, ← mul_pow,
    one_pow, sum_add_distrib, sum_neg_distrib, diag, ← row, ← column, Fin.sum_const, nsmul_eq_mul]
  --> ⊢ (↑(n + 1) * (N.trace * minorSum n N) + -minorSum (n + 1) N + (-minorSum (n + 1) N + ↑(n + 1) * (N.trace * minorSum n N))) / ↑2 = (↑n + 1) * (N.trace * minorSum n N) - minorSum (n + 1) N
  push_cast; /-> ⊢ ((↑n + 1) * (N.trace * minorSum n N) + -minorSum (n + 1) N + (-minorSum (n + 1) N + (↑n + 1) * (N.trace * minorSum n N))) / 2 = … -/ ring

variable [DecidableEq ι]

/-- Repeated rows contribute nothing, and each set of `n` rows comes in `n!` orders. -/
theorem minorSum_eq (M : Matrix ι ι ℂ) (n : ℕ) :
    minorSum n M =
      n ! * ∑ t ∈ univ.powersetCard n, (M.submatrix (Subtype.val : t → ι) Subtype.val).det := by
  rw [minorSum, ← sum_fiberwise univ fun a : Fin n → ι => univ.image a, ← univ_filter_card_eq,
    sum_filter, mul_sum]
  --> ⊢ ∑ j, ∑ i with image i univ = j, (M.submatrix i i).det = ∑ i, ↑n ! * if #i = n then … else 0
  refine sum_congr rfl fun t _ => (sum_of_injOn (s := univ) (fun (e : Fin n ≃ t) i => (e i).1)
    (fun _ _ _ _ h => Equiv.ext fun i => Subtype.ext (congrFun h i)) (fun e _ => ?_)
    (fun a ha h => ?_) fun e _ =>
      (Matrix.det_submatrix_equiv_self e (M.submatrix Subtype.val Subtype.val)).symm).symm.trans ?_
  --> t : Finset ι;  x✝¹ : t ∈ univ;  e : Fin n ≃ ↥t;  x✝ : e ∈ ↑univ
  --> ⊢ (fun e i => ↑(e i)) e ∈ ↑{i | image i univ = t}
  · simp [Finset.ext_iff, e.exists_congr_left]
  --> t : Finset ι;  x✝ : t ∈ univ;  a : Fin n → ι;  ha : a ∈ {i | image i univ = t}
  --> h : a ∉ (fun e i => ↑(e i)) '' ↑univ  ⊢ (M.submatrix a a).det = 0
  · obtain rfl := (mem_filter.1 ha).2
    --> x✝ : image a univ ∈ univ;  ha : a ∈ {i | image i univ = image a univ}
    obtain ⟨i, j, e, ne⟩ := Function.not_injective_iff.1 fun hi : a.Injective =>
      h ⟨(Equiv.ofInjective a hi).trans (.subtypeEquivRight (by simp)), mem_univ _, rfl⟩
    --> i j : Fin n;  e : a i = a j;  ne : i ≠ j
    exact Matrix.det_zero_of_row_eq ne (funext fun _ => by simp [e])
  --> t : Finset ι;  x✝ : t ∈ univ
  --> ⊢ ∑ i, … = ↑n ! * if #t = n then (M.submatrix Subtype.val Subtype.val).det else 0
  · split_ifs with h
    --> h : #t = n
    --> ⊢ ∑ i, (M.submatrix Subtype.val Subtype.val).det = ↑n ! * (M.submatrix Subtype.val Subtype.val).det
    · rw [sum_const, card_univ, Fintype.card_equiv (t.equivFinOfCardEq h).symm, Fintype.card_fin,
        nsmul_eq_mul]
    --> h : ¬#t = n  ⊢ ∑ i, (M.submatrix Subtype.val Subtype.val).det = ↑n ! * 0
    · exact (sum_eq_zero fun e _ => (h (card_eq_of_equiv_fin e.symm)).elim).trans (mul_zero _).symm

open Polynomial in
/-- **Fredholm's series.** -/
theorem hasSum_minorSum (M : Matrix ι ι ℂ) : HasSum (fun n => minorSum n M / n !) (1 + M).det := by
  have e : (1 + (.X : ℂ[X]) • M.map C).det.eval 1 = (1 + M).det := by
    rw [← coe_evalRingHom, RingHom.map_det, map_add, map_one]
    --> ⊢ (1 + (evalRingHom 1).mapMatrix (X • M.map ⇑C)).det = (1 + M).det
    exact congrArg (fun A => Matrix.det (1 + A)) (by ext; /-> i✝ j✝ : ι  ⊢ (evalRingHom 1).mapMatrix (X • M.map ⇑C) i✝ j✝ = M i✝ j✝ -/ simp)
  simp only [minorSum_eq, ← Matrix.coeff_det_one_add_X_smul_eq_sum_minors, ← e, eval_eq_sum,
    mul_div_cancel_left₀ _ (Nat.cast_ne_zero (R := ℂ).2 (Nat.factorial_ne_zero _)), one_pow,
    mul_one]
  --> ⊢ HasSum (fun n => (1 + X • M.map ⇑C).det.coeff n) ((1 + X • M.map ⇑C).det.sum fun e a => a)
  exact hasSum_sum_of_ne_finset_zero fun _ => notMem_support_iff.1

end Finite

end Jellium.Math

end Jellium.Math.Operator.FredholmTerms

section Jellium.Math.Oscillator.Orthogonal

/-!
# Orthogonal matrices and beam splitters

This folder builds the three-dimensional harmonic oscillator from scratch, with formulas that a
computer can evaluate. It starts with algebra, in Bargmann's representation, where the state with
`n` quanta is the monomial `x ^ n / √n!` (this file, `Harmonic`, `Laguerre`). Gaussian integrals
then turn polynomials into wave functions (`Gaussian`, `Orbital`), and `Gaunt` couples their angular
momenta.

Here we mix two oscillators of one dimension, by `(x, y) ↦ (c x + s y, s x - c y)`, as a *beam
splitter* mixes two beams of light. That conserves the number `n` of quanta, so it acts on the
homogeneous polynomials of degree `n`, which are called binary forms.

To match the tables of the numerics, our matrices are functions on `ℕ × ℕ`, of which only a corner
matters.

## Main statements

* `numberState_mix`: the matrix `beamSplitter c s n` describes the mixing.
* `isOrthogonal_beamSplitter`: it is orthogonal.
-/

open Finset Real
open scoped Nat Shortcuts

namespace Jellium.Oscillator

variable {R : Type*} [CommRing R] [Algebra ℝ R] {n n' : ℕ}

/-- The `n × n` corner of `A` is an orthogonal matrix. -/
def IsOrthogonal (n : ℕ) (A : ℕ → ℕ → ℝ) : Prop :=
  ∀ i < n, ∀ j < n, ∑ k ∈ range n, A i k * A j k = if i = j then 1 else 0

namespace IsOrthogonal

variable {A : ℕ → ℕ → ℝ} (h : IsOrthogonal n A)
include h

/-- The transpose of an orthogonal matrix is orthogonal. -/
theorem transpose : IsOrthogonal n fun i j => A j i := fun i hi j hj => by
  --> ⊢ ∑ k ∈ range n, (fun i j => A j i) i k * (fun i j => A j i) j k = if i = j then 1 else 0
  let M : Matrix (Fin n) (Fin n) ℝ := .of fun i j => A i j
  have : M * M.transpose = 1 := Matrix.ext fun i j => by
    --> hi : i✝ < n;  hj : j✝ < n;  i j : Fin n  ⊢ (M * M.transpose) i j = 1 i j
    simpa [M, Matrix.mul_apply, Matrix.one_apply, sum_range, Fin.ext_iff] using h i i.2 j j.2
  simpa [M, Matrix.mul_apply, Matrix.one_apply, sum_range] using
    congr($(mul_eq_one_comm.1 this) ⟨i, hi⟩ ⟨j, hj⟩)

/-- The transpose of an orthogonal matrix is its inverse. -/
theorem invert (x : ℕ → R) {k : ℕ} (hk : k < n) :
    ∑ i ∈ range n, A i k • ∑ j ∈ range n, A i j • x j = x k := by
  simp only [smul_sum, smul_smul]
  --> ⊢ ∑ x_1 ∈ range n, ∑ x_2 ∈ range n, (A x_1 k * A x_1 x_2) • x x_2 = x k
  rw [sum_comm, sum_congr rfl fun j hj => by rw [← sum_smul, h.transpose k hk j (mem_range.1 hj)]]
  --> ⊢ ∑ j ∈ range n, (if k = j then 1 else 0) • x j = x k
  simp [hk]

/-- An orthogonal matrix preserves inner products. -/
theorem sum_mul (x y : ℕ → R) :
    ∑ i ∈ range n, (∑ j ∈ range n, A i j • x j) * ∑ j ∈ range n, A i j • y j =
      ∑ j ∈ range n, x j * y j := by
  simp only [Finset.sum_mul]
  --> ⊢ ∑ x_1 ∈ range n, ∑ i ∈ range n, A x_1 i • x i * ∑ j ∈ range n, A x_1 j • y j = ∑ j ∈ range n, x j * y j
  refine sum_comm.trans (sum_congr rfl fun j hj => ?_)
  --> j : ℕ;  hj : j ∈ range n  ⊢ ∑ x_1 ∈ range n, A x_1 j • x j * ∑ j ∈ range n, A x_1 j • y j = x j * y j
  rw [← h.invert y (mem_range.1 hj), mul_sum]
  --> ⊢ … = ∑ i ∈ range n, x j * A i j • ∑ j ∈ range n, A i j • y j
  simp only [smul_mul_assoc, mul_smul_comm]

end IsOrthogonal

/-! ### Binary forms -/

/-- The binary form of degree `n` with the coefficients `p`. -/
def binaryForm (n : ℕ) (p : ℕ → ℝ) (x y : R) : R := ∑ k ∈ range (n + 1), p k • (x ^ k * y ^ (n - k))

/-- The Cauchy product, which gives the coefficients of a product of two polynomials. -/
def cauchyProduct (p q : ℕ → ℝ) (n : ℕ) : ℝ := ∑ k ∈ range (n + 1), p k * q (n - k)

/-- Multiplying two forms convolves their coefficients. -/
theorem binaryForm_mul {p q : ℕ → ℝ} (hp : ∀ k > n, p k = 0) (hq : ∀ k > n', q k = 0) (x y : R) :
    binaryForm n p x y * binaryForm n' q x y = binaryForm (n + n') (cauchyProduct p q) x y := by
  simp only [binaryForm, cauchyProduct, sum_mul_sum, sum_smul, sum_sigma']
  --> ⊢ ∑ x_1 ∈ (range (n + 1)).sigma fun a => range (n' + 1), p x_1.fst • (x ^ x_1.fst * y ^ (n - x_1.fst)) * q x_1.snd • (x ^ x_1.snd * y ^ (n' - x_1.snd)) = ∑ x_1 ∈ (range (n + n' + 1)).sigma fun a => range (a + 1), (p x_1.snd * q (x_1.fst - x_1.snd)) • (x ^ x_1.fst * y ^ (n + n' - x_1.fst))
  refine sum_of_injOn (fun k => ⟨k.1 + k.2, k.1⟩) ?_ ?_ ?_ ?_
  --> ⊢ Set.InjOn (fun k => ⟨k.fst + k.snd, k.fst⟩) ↑((range (n + 1)).sigma fun a => range (n' + 1))
  · rintro ⟨i, j⟩ - ⟨i', j'⟩ -
    --> i j i' j' : ℕ
    --> ⊢ (fun k => ⟨k.fst + k.snd, k.fst⟩) ⟨i, j⟩ = (fun k => ⟨k.fst + k.snd, k.fst⟩) ⟨i', j'⟩ → ⟨i, j⟩ = ⟨i', j'⟩
    grind
  --> ⊢ Set.MapsTo (fun k => ⟨k.fst + k.snd, k.fst⟩) ↑((range (n + 1)).sigma fun a => range (n' + 1)) ↑((range (n + n' + 1)).sigma fun a => range (a + 1))
  · rintro ⟨i, j⟩
    --> i j : ℕ  ⊢ ⟨i, j⟩ ∈ … → (fun k => ⟨k.fst + k.snd, k.fst⟩) ⟨i, j⟩ ∈ …
    grind
  --> ⊢ ∀ i ∈ …, i ∉ (fun k => ⟨k.fst + k.snd, k.fst⟩) '' ↑((range (n + 1)).sigma fun a => range (n' + 1)) → (p i.snd * q (i.fst - i.snd)) • (x ^ i.fst * y ^ (n + n' - i.fst)) = 0
  · rintro ⟨j, i⟩ hij hout
    --> j i : ℕ;  hij : ⟨j, i⟩ ∈ (range (n + n' + 1)).sigma fun a => range (a + 1)
    --> hout : ⟨j, i⟩ ∉ (fun k => ⟨k.fst + k.snd, k.fst⟩) '' ↑((range (n + 1)).sigma fun a => range (n' + 1))
    --> ⊢ (p ⟨j, i⟩.snd * q (⟨j, i⟩.fst - ⟨j, i⟩.snd)) • (x ^ ⟨j, i⟩.fst * y ^ (n + n' - ⟨j, i⟩.fst)) = 0
    obtain h | h : n < i ∨ n' < j - i := by
      by_contra!
      --> this : i ≤ n ∧ j - i ≤ n'  ⊢ False
      exact hout ⟨⟨i, j - i⟩, by grind⟩
    all_goals simp [hp, hq, h]
  --> ⊢ ∀ i ∈ …, p i.fst • (x ^ i.fst * y ^ (n - i.fst)) * q i.snd • (x ^ i.snd * y ^ (n' - i.snd)) = (p ⟨i.fst + i.snd, i.fst⟩.snd * q (⟨i.fst + i.snd, i.fst⟩.fst - ⟨i.fst + i.snd, i.fst⟩.snd)) • (x ^ ⟨i.fst + i.snd, i.fst⟩.fst * y ^ (n + n' - ⟨i.fst + i.snd, i.fst⟩.fst))
  · rintro ⟨i, j⟩ h
    --> i j : ℕ;  h : ⟨i, j⟩ ∈ (range (n + 1)).sigma fun a => range (n' + 1)
    --> ⊢ p ⟨i, j⟩.fst • (x ^ ⟨i, j⟩.fst * y ^ (n - ⟨i, j⟩.fst)) * q ⟨i, j⟩.snd • (x ^ ⟨i, j⟩.snd * y ^ (n' - ⟨i, j⟩.snd)) = (p ⟨⟨i, j⟩.fst + ⟨i, j⟩.snd, ⟨i, j⟩.fst⟩.snd * q (⟨⟨i, j⟩.fst + ⟨i, j⟩.snd, ⟨i, j⟩.fst⟩.fst - ⟨⟨i, j⟩.fst + ⟨i, j⟩.snd, ⟨i, j⟩.fst⟩.snd)) • (x ^ ⟨⟨i, j⟩.fst + ⟨i, j⟩.snd, ⟨i, j⟩.fst⟩.fst * y ^ (n + n' - ⟨⟨i, j⟩.fst + ⟨i, j⟩.snd, ⟨i, j⟩.fst⟩.fst))
    simp only [smul_mul_smul_comm, show n + n' - (i + j) = n - i + (n' - j) by grind,
      Nat.add_sub_cancel_left, pow_add, mul_mul_mul_comm (x ^ i)]

/-- The coefficients of `(a x + b y) ^ n`. -/
def binomial (a b : ℝ) (n k : ℕ) : ℝ := n.choose k * a ^ k * b ^ (n - k)

theorem binomial_eq_zero (a b : ℝ) (n : ℕ) : ∀ k > n, binomial a b n k = 0 := fun k hk => by
  --> ⊢ binomial a b n k = 0
  simp [binomial, Nat.choose_eq_zero_of_lt hk]

/-- The binomial theorem. -/
theorem binaryForm_binomial (a b : ℝ) (x y : R) :
    binaryForm n (binomial a b n) x y = (a • x + b • y) ^ n := by
  rw [add_pow]
  --> ⊢ binaryForm n (binomial a b n) x y = ∑ m ∈ range (n + 1), (a • x) ^ m * (b • y) ^ (n - m) * ↑(n.choose m)
  refine sum_congr rfl fun k _ => ?_
  --> k : ℕ;  x✝ : k ∈ range (n + 1)
  --> ⊢ binomial a b n k • (x ^ k * y ^ (n - k)) = (a • x) ^ k * (b • y) ^ (n - k) * ↑(n.choose k)
  simp only [binomial, Algebra.smul_def, map_mul, map_pow, map_natCast]
  --> ⊢ ↑(n.choose k) * (algebraMap ℝ R) a ^ k * (algebraMap ℝ R) b ^ (n - k) * (x ^ k * y ^ (n - k)) = ((algebraMap ℝ R) a * x) ^ k * ((algebraMap ℝ R) b * y) ^ (n - k) * ↑(n.choose k)
  ring

/-! ### The beam splitter -/

/-- The state of one oscillator with `n` quanta, in Bargmann's representation. -/
noncomputable def numberState (x : R) (n : ℕ) : R := (√(n !))⁻¹ • x ^ n

theorem map_numberState {S : Type*} [CommRing S] [Algebra ℝ S] (f : R →ₐ[ℝ] S) (x : R) :
    f (numberState x n) = numberState (f x) n := by
  simp [numberState]

theorem numberState_mul_numberState (x y : R) :
    numberState x n * numberState y n = (n ! : ℝ)⁻¹ • (x * y) ^ n := by
  rw [numberState, numberState, smul_mul_smul_comm, ← mul_inv, mul_self_sqrt (by positivity),
    mul_pow]

/-- The binomial theorem for divided powers. -/
theorem inv_factorial_smul_add_pow (x y : R) :
    (n ! : ℝ)⁻¹ • (x + y) ^ n =
      ∑ k ∈ range (n + 1), (k ! : ℝ)⁻¹ • x ^ k * ((n - k)! : ℝ)⁻¹ • y ^ (n - k) := by
  rw [add_pow, smul_sum]
  --> ⊢ ∑ x_1 ∈ range (n + 1), (↑n !)⁻¹ • (x ^ x_1 * y ^ (n - x_1) * ↑(n.choose x_1)) = …
  refine sum_congr rfl fun k hk => ?_
  --> k : ℕ;  hk : k ∈ range (n + 1)
  --> ⊢ (↑n !)⁻¹ • (x ^ k * y ^ (n - k) * ↑(n.choose k)) = (↑k !)⁻¹ • x ^ k * (↑(n - k)!)⁻¹ • y ^ (n - k)
  rw [smul_mul_smul_comm, ← nsmul_eq_mul', ← Nat.cast_smul_eq_nsmul ℝ, smul_smul,
    Nat.cast_choose ℝ (mem_range_succ_iff.1 hk)]
  --> ⊢ ((↑n !)⁻¹ * (↑n ! / (↑k ! * ↑(n - k)!))) • (x ^ k * y ^ (n - k)) = ((↑k !)⁻¹ * (↑(n - k)!)⁻¹) • (x ^ k * y ^ (n - k))
  field_simp

/-- When two oscillators with `n` quanta in all are mixed, this is the amplitude for the first to go
from `i` quanta to `j`. -/
noncomputable def beamSplitter (c s : ℝ) (n i j : ℕ) : ℝ :=
  √(j ! * (n - j)! / (i ! * (n - i)!)) * cauchyProduct (binomial c s i) (binomial s (-c) (n - i)) j

/-- A beam splitter, acting on a state with definite numbers of quanta. -/
theorem numberState_mix (c s : ℝ) (x y : R) (i k : ℕ) :
    numberState (c • x + s • y) i * numberState (s • x - c • y) k =
      ∑ j ∈ range (i + k + 1),
        beamSplitter c s (i + k) i j • (numberState x j * numberState y (i + k - j)) := by
  simp only [numberState, smul_mul_smul_comm, sub_eq_add_neg, ← neg_smul, ← binaryForm_binomial]
  --> ⊢ ((√↑i !)⁻¹ * (√↑k !)⁻¹) • (binaryForm i (binomial c s i) x y * binaryForm k (binomial s (-c) k) x y) = ∑ x_1 ∈ range (i + k + 1), beamSplitter c s (i + k) i x_1 • ((√↑x_1 !)⁻¹ * (√↑(i + k - x_1)!)⁻¹) • (x ^ x_1 * y ^ (i + k - x_1))
  rw [binaryForm_mul (binomial_eq_zero _ _ _) (binomial_eq_zero _ _ _), binaryForm, smul_sum]
  --> ⊢ ∑ x_1 ∈ range (i + k + 1), ((√↑i !)⁻¹ * (√↑k !)⁻¹) • cauchyProduct (binomial c s i) (binomial s (-c) k) x_1 • (x ^ x_1 * y ^ (i + k - x_1)) = …
  refine sum_congr rfl fun j _ => ?_
  --> j : ℕ;  x✝ : j ∈ range (i + k + 1)
  --> ⊢ ((√↑i !)⁻¹ * (√↑k !)⁻¹) • cauchyProduct (binomial c s i) (binomial s (-c) k) j • (x ^ j * y ^ (i + k - j)) = beamSplitter c s (i + k) i j • ((√↑j !)⁻¹ * (√↑(i + k - j)!)⁻¹) • (x ^ j * y ^ (i + k - j))
  rw [smul_smul, smul_smul, beamSplitter, sqrt_div (by positivity)]
  --> ⊢ ((√↑i !)⁻¹ * (√↑k !)⁻¹ * …) • (x ^ j * y ^ (i + k - j)) = (√(↑j ! * ↑(i + k - j)!) / √(↑i ! * ↑(i + k - i)!) * cauchyProduct (binomial c s i) (binomial s (-c) (i + k - i)) j * ((√↑j !)⁻¹ * (√↑(i + k - j)!)⁻¹)) • (x ^ j * y ^ (i + k - j))
  congr 1
  --> ⊢ (√↑i !)⁻¹ * (√↑k !)⁻¹ * … = … * ((√↑j !)⁻¹ * (√↑(i + k - j)!)⁻¹)
  simp [field]

/-- A beam splitter is unitary. -/
theorem isOrthogonal_beamSplitter {c s : ℝ} (h : c ^ 2 + s ^ 2 = 1) (n : ℕ) :
    IsOrthogonal (n + 1) (beamSplitter c s n) := by
  let e (x y : ℝ) (j : ℕ) := numberState x j * numberState y (n - j)
  -- The functions `e` are independent, and their reproducing kernel is invariant.
  have unique {p q : ℕ → ℝ}
      (hpq : ∀ x, ∑ j ∈ range (n + 1), p j * e x 1 j = ∑ j ∈ range (n + 1), q j * e x 1 j) (j : ℕ)
      (hj : j < n + 1) : p j = q j := by
    let P (p : ℕ → ℝ) := ∑ j ∈ range (n + 1), Polynomial.monomial j (p j * e 1 1 j)
    have : P p = P q := Polynomial.funext fun x => by
      --> x : ℝ  ⊢ Polynomial.eval x (P p) = Polynomial.eval x (P q)
      simpa [P, e, numberState, Polynomial.eval_finsetSum, mul_assoc, mul_comm (x ^ _)] using hpq x
    simpa [P, e, numberState, Polynomial.coeff_monomial, hj, Nat.factorial_ne_zero] using
      congr(($this).coeff j)
  have kernel (x y x' y' : ℝ) :
      ∑ j ∈ range (n + 1), e x y j * e x' y' j = (n ! : ℝ)⁻¹ • (x * x' + y * y') ^ n := by
    simp only [e, inv_factorial_smul_add_pow, ← numberState_mul_numberState,
      mul_mul_mul_comm (numberState x _)]
  have mix (x : ℝ) {i : ℕ} (hi : i ∈ range (n + 1)) :
      ∑ j ∈ range (n + 1), beamSplitter c s n i j * e x 1 j = e (c * x + s) (s * x - c) i := by
    simpa [mem_range_succ_iff.1 hi] using (numberState_mix c s x 1 i (n - i)).symm
  -- So the transposed matrix undoes the mixing.
  have back (y : ℝ) : ∀ j < n + 1,
      ∑ i ∈ range (n + 1), e (c * y + s) (s * y - c) i * beamSplitter c s n i j = e y 1 j := by
    refine unique fun x => ?_
    --> x : ℝ
    --> ⊢ ∑ j ∈ range (n + 1), (∑ i ∈ range (n + 1), …) * e x 1 j = ∑ j ∈ range (n + 1), e y 1 j * e x 1 j
    simp only [sum_mul, mul_assoc]
    --> ⊢ ∑ x_1 ∈ range (n + 1), ∑ x_2 ∈ range (n + 1), e (c * y + s) (s * y - c) x_2 * (beamSplitter c s n x_2 x_1 * e x 1 x_1) = …
    rw [sum_comm, sum_congr rfl fun i hi => by rw [← mul_sum, mix x hi], kernel, kernel]
    --> ⊢ (↑n !)⁻¹ • ((c * y + s) * (c * x + s) + (s * y - c) * (s * x - c)) ^ n = (↑n !)⁻¹ • (y * x + 1 * 1) ^ n
    exact congr(_ • $(by linear_combination (x * y + 1) * h) ^ n)
  refine IsOrthogonal.transpose (A := fun i j => beamSplitter c s n j i)
    fun j hj => unique fun y => ?_
  --> j : ℕ;  hj : j < n + 1;  y : ℝ
  --> ⊢ ∑ j_1 ∈ range (n + 1), (∑ k ∈ range (n + 1), (fun i j => beamSplitter c s n j i) j k * (fun i j => beamSplitter c s n j i) j_1 k) * e y 1 j_1 = ∑ j_1 ∈ range (n + 1), (if j = j_1 then 1 else 0) * e y 1 j_1
  simp only [sum_mul, mul_assoc]
  --> ⊢ ∑ x ∈ range (n + 1), ∑ x_1 ∈ range (n + 1), beamSplitter c s n x_1 j * (beamSplitter c s n x_1 x * e y 1 x) = …
  rw [sum_comm, sum_congr rfl fun i hi => by rw [← mul_sum, mix y hi, mul_comm], back y j hj]
  --> ⊢ e y 1 j = ∑ j_1 ∈ range (n + 1), (if j = j_1 then 1 else 0) * e y 1 j_1
  simp [hj]

end Jellium.Oscillator

end Jellium.Math.Oscillator.Orthogonal

section Jellium.Math.Oscillator.Harmonic

/-!
# Solid harmonics

We write polynomials on space in the variables `X 0 = (x + i y) / √2`, `X 1 = (x - i y) / √2` and
`X 2 = z`, so that the solid harmonics `solidHarmonic l m` have real coefficients. In *Fischer's
inner product*, multiplication by a variable is adjoint to differentiation. It makes the polynomials
into the states of a three-dimensional oscillator, with two orthonormal bases: `cylindrical` and
`spherical`. We find the orthogonal matrix `bracket` between them. This file is pure algebra.

*Helicity* means the angular momentum `m` about the `z` axis. The three variables have the
helicities `1`, `-1` and `0`, and we call the first two *transverse*.

## Main statements

* `isHarmonic_solidHarmonic`: the polynomials that we define by Legendre's recurrence solve
  Laplace's equation.
* `spherical_eq_sum` and `isOrthogonal_bracket`: the change of basis.
* `sum_spherical_mul`: the spherical states are complete, which will give the addition theorem.
-/

open Finset Real MvPolynomial
open scoped Nat Shortcuts

noncomputable section

namespace Jellium.Oscillator

/-! ### The Laplacian -/

/-- Polynomials in the helicity components of a vector. -/
abbrev Poly := MvPolynomial (Fin 3) ℝ

variable {p q : Poly} {l n : ℕ} {m : ℤ}

/-- The squared length. -/
def lengthSq : Poly := (2 : ℝ) • (X 0 * X 1) + X 2 * X 2

/-- The Laplacian. -/
def laplace : Poly →ₗ[ℝ] Poly :=
  (2 : ℝ) • (pderiv 1).toLinearMap ∘ₗ (pderiv 0).toLinearMap +
    (pderiv 2).toLinearMap ∘ₗ (pderiv 2).toLinearMap

theorem laplace_apply (p : Poly) :
    laplace p = (2 : ℝ) • pderiv 1 (pderiv 0 p) + pderiv 2 (pderiv 2 p) := rfl

theorem pderiv_comm (i j : Fin 3) (p : Poly) : pderiv i (pderiv j p) = pderiv j (pderiv i p) := by
  obtain rfl | h := eq_or_ne i j
  · rfl
  · ext a
    simp [coeff_pderiv, h, h.symm, add_right_comm, mul_right_comm]

theorem isHomogeneous_lengthSq : lengthSq.IsHomogeneous 2 :=
  .add ((homogeneousSubmodule ..).smul_mem _ ((isHomogeneous_X ..).mul (isHomogeneous_X ..)))
    ((isHomogeneous_X ..).mul (isHomogeneous_X ..))

/-- The commutator of the Laplacian with the squared length, by Euler's identity. -/
theorem laplace_lengthSq_mul (hp : p.IsHomogeneous n) :
    laplace (lengthSq * p) = lengthSq * laplace p + (4 * n + 6 : ℝ) • p := by
  have euler := hp.sum_X_mul_pderiv
  --> euler : ∑ i, X i * (pderiv i) p = n • p
  rw [Fin.sum_univ_three] at euler
  --> euler : X 0 * (pderiv 0) p + X 1 * (pderiv 1) p + X 2 * (pderiv 2) p = n • p
  simp [laplace_apply, lengthSq]
  --> ⊢ 2 • ((2 • (X 0 * X 1) + X 2 * X 2) * (pderiv 1) ((pderiv 0) p)) + 2 • 2 • ((pderiv 0) p * X 0) + (2 • 2 • p + 2 • 2 • (X 1 * (pderiv 1) p)) + ((2 • (X 0 * X 1) + X 2 * X 2) * (pderiv 2) ((pderiv 2) p) + (pderiv 2) p * (X 2 + X 2) + (p * (1 + 1) + (X 2 + X 2) * (pderiv 2) p)) = (2 • (X 0 * X 1) + X 2 * X 2) * (2 • (pderiv 1) ((pderiv 0) p) + (pderiv 2) ((pderiv 2) p)) + (4 * ↑n + 6) • p
  linear_combination (norm := algebra) 4 * euler

/-- A homogeneous polynomial of degree `l` whose Laplacian vanishes. -/
structure IsHarmonic (p : Poly) (l : ℕ) : Prop where
  isHomogeneous : p.IsHomogeneous l
  laplace_eq : laplace p = 0

theorem isHarmonic_one : IsHarmonic 1 0 := ⟨isHomogeneous_one .., by simp [laplace_apply]⟩

/-- The derivatives of a harmonic polynomial are harmonic. -/
theorem IsHarmonic.pderiv (h : IsHarmonic p l) (i : Fin 3) : IsHarmonic (pderiv i p) (l - 1) := by
  refine ⟨h.isHomogeneous.pderiv, ?_⟩
  --> ⊢ laplace ((MvPolynomial.pderiv i) p) = 0
  rw [laplace_apply, pderiv_comm 0, pderiv_comm 1, pderiv_comm 2 i, pderiv_comm 2 i,
    ← Derivation.map_smul, ← map_add, ← laplace_apply, h.laplace_eq, map_zero]

/-- The Laplacian of a harmonic polynomial times a power of the squared length. -/
theorem IsHarmonic.laplace_pow_mul (h : IsHarmonic p l) (n : ℕ) :
    laplace (lengthSq ^ n * p) = (2 * n * (2 * n + 2 * l + 1) : ℝ) • (lengthSq ^ (n - 1) * p) := by
  induction n with
  --> ⊢ laplace (lengthSq ^ 0 * p) = (2 * ↑0 * (2 * ↑0 + 2 * ↑l + 1)) • (lengthSq ^ (0 - 1) * p)
  | zero => simp [h.laplace_eq]
  | succ n ih =>
    --> ih : laplace (lengthSq ^ n * p) = (2 * ↑n * (2 * ↑n + 2 * ↑l + 1)) • (lengthSq ^ (n - 1) * p)
    --> ⊢ laplace (lengthSq ^ (n + 1) * p) = (2 * ↑(n + 1) * (2 * ↑(n + 1) + 2 * ↑l + 1)) • (lengthSq ^ (n + 1 - 1) * p)
    rw [pow_succ', mul_assoc,
      laplace_lengthSq_mul ((isHomogeneous_lengthSq.pow n).mul h.isHomogeneous), ih]
    --> ⊢ lengthSq * (2 * ↑n * (2 * ↑n + 2 * ↑l + 1)) • (lengthSq ^ (n - 1) * p) + (4 * ↑(2 * n + l) + 6) • (lengthSq ^ n * p) = …
    cases n <;> push_cast <;> algebra

/-! ### Fischer's inner product -/

/-- The inner product in which `X ^ a` has the squared norm `a!`. -/
def fischer : Poly →ₗ[ℝ] Poly →ₗ[ℝ] ℝ :=
  (basisMonomials _ _).constr ℝ fun a => (∏ i, (a i)! : ℝ) • lcoeff ℝ a

/-- Fischer's product with a monomial extracts a coefficient. -/
theorem fischer_monomial (a : Fin 3 →₀ ℕ) (r : ℝ) (q : Poly) :
    fischer (monomial a r) q = r * ((∏ i, (a i)! : ℝ) * q.coeff a) := by
  rw [show monomial a r = r • basisMonomials _ ℝ a by simp [smul_monomial], map_smul, fischer,
    Module.Basis.constr_basis]
  --> ⊢ (r • (∏ i, ↑(a i)!) • lcoeff ℝ a) q = r * ((∏ i, ↑(a i)!) * q.coeff a)
  rfl

/-- Multiplication by a variable is adjoint to differentiation, as creation is to annihilation. -/
theorem fischer_X_mul (i : Fin 3) (p q : Poly) : fischer (X i * p) q = fischer p (pderiv i q) := by
  induction p using MvPolynomial.induction_on' with
  --> p p' : MvPolynomial (Fin 3) ℝ;  h : (fischer (X i * p)) q = (fischer p) ((pderiv i) q)
  --> h' : (fischer (X i * p')) q = (fischer p') ((pderiv i) q)
  --> ⊢ (fischer (X i * (p + p'))) q = (fischer (p + p')) ((pderiv i) q)
  | add p p' h h' => simp [mul_add, h, h']
  | monomial a r =>
    --> a : Fin 3 →₀ ℕ;  r : ℝ
    --> ⊢ (fischer (X i * (monomial a) r)) q = (fischer ((monomial a) r)) ((pderiv i) q)
    rw [mul_comm, X, monomial_mul_monomial, fischer_monomial, fischer_monomial, coeff_pderiv]
    --> ⊢ r * 1 * ((∏ i_1, ↑((a + fun₀ | i => 1) i_1)!) * q.coeff (a + fun₀ | i => 1)) = r * ((∏ i, ↑(a i)!) * (q.coeff (a + fun₀ | i => 1) * (↑(a i) + 1)))
    fin_cases i <;> simp [Fin.prod_univ_three, Nat.factorial_succ, field]

theorem fischer_lengthSq_mul (p q : Poly) : fischer (lengthSq * p) q = fischer p (laplace q) := by
  simp [lengthSq, laplace_apply, add_mul, mul_assoc, fischer_X_mul]

/-- The exponents of the monomial with helicity `m`, `a` more pairs of transverse quanta, and `z`
axial quanta. -/
def exponents (m : ℤ) (a z : ℕ) : Fin 3 →₀ ℕ :=
  .single 0 (m.toNat + a) + .single 1 ((-m).toNat + a) + .single 2 z

/-- The monomial with helicity `m`, `a` more pairs of transverse quanta, and `z` axial quanta. -/
def helicityMonomial (m : ℤ) (a z : ℕ) : Poly :=
  X 0 ^ (m.toNat + a) * X 1 ^ ((-m).toNat + a) * X 2 ^ z

theorem helicityMonomial_eq (m : ℤ) (a z : ℕ) :
    helicityMonomial m a z = monomial (exponents m a z) 1 := by
  simp only [helicityMonomial, exponents, X_pow_eq_monomial, monomial_mul_monomial, mul_one]

theorem fischer_helicityMonomial (m m' : ℤ) (a z a' z' : ℕ) :
    fischer (helicityMonomial m a z) (helicityMonomial m' a' z') =
      if m = m' ∧ a = a' ∧ z = z' then ((m.natAbs + a)! * a ! * z ! : ℝ) else 0 := by
  rw [helicityMonomial_eq, helicityMonomial_eq, fischer_monomial, coeff_monomial,
    one_mul, mul_boole]
  --> ⊢ (if exponents m' a' z' = exponents m a z then ∏ i, ↑((exponents m a z) i)! else 0) = …
  refine if_congr ?_ ?_ rfl
  --> ⊢ exponents m' a' z' = exponents m a z ↔ m = m' ∧ a = a' ∧ z = z'
  · simp [exponents, Finsupp.ext_iff, Fin.forall_fin_succ]
    --> ⊢ m'.toNat + a' = m.toNat + a ∧ (-m').toNat + a' = (-m).toNat + a ∧ z' = z ↔ m = m' ∧ a = a' ∧ z = z'
    omega
  --> ⊢ ∏ i, ↑((exponents m a z) i)! = ↑(m.natAbs + a)! * ↑a ! * ↑z !
  · obtain ⟨k, rfl | rfl⟩ := m.eq_nat_or_neg <;> simp [exponents, Fin.prod_univ_three, mul_comm]

/-- The polynomials of helicity `m` and degree `d`. -/
def block (m : ℤ) (d : ℕ) : Submodule ℝ Poly :=
  .span ℝ {p | ∃ a z, m.natAbs + 2 * a + z = d ∧ p = helicityMonomial m a z}

theorem helicityMonomial_mem {a z d : ℕ} (h : m.natAbs + 2 * a + z = d) :
    helicityMonomial m a z ∈ block m d :=
  Submodule.subset_span ⟨a, z, h, rfl⟩

theorem block_le {d : ℕ} {S : Submodule ℝ Poly}
    (h : ∀ a z, m.natAbs + 2 * a + z = d → helicityMonomial m a z ∈ S) : block m d ≤ S :=
  Submodule.span_le.2 fun _ ⟨a, z, hd, hp⟩ => hp ▸ h a z hd

theorem X_mul_helicityMonomial (a z : ℕ) :
    X 2 * helicityMonomial m a z = helicityMonomial m a (z + 1) := by
  unfold helicityMonomial
  --> ⊢ X 2 * (X 0 ^ (m.toNat + a) * X 1 ^ ((-m).toNat + a) * X 2 ^ z) = X 0 ^ (m.toNat + a) * X 1 ^ ((-m).toNat + a) * X 2 ^ (z + 1)
  ring

theorem lengthSq_mul_helicityMonomial (a z : ℕ) :
    lengthSq * helicityMonomial m a z =
      (2 : ℝ) • helicityMonomial m (a + 1) z + helicityMonomial m a (z + 2) := by
  simp only [helicityMonomial, lengthSq, two_smul]
  --> ⊢ (X 0 * X 1 + X 0 * X 1 + X 2 * X 2) * (X 0 ^ (m.toNat + a) * X 1 ^ ((-m).toNat + a) * X 2 ^ z) = X 0 ^ (m.toNat + (a + 1)) * X 1 ^ ((-m).toNat + (a + 1)) * X 2 ^ z + X 0 ^ (m.toNat + (a + 1)) * X 1 ^ ((-m).toNat + (a + 1)) * X 2 ^ z + X 0 ^ (m.toNat + a) * X 1 ^ ((-m).toNat + a) * X 2 ^ (z + 2)
  ring

/-- Polynomials of different degree or helicity are orthogonal. -/
theorem fischer_eq_zero {m' : ℤ} {l' : ℕ} (hp : p ∈ block m l) (hq : q ∈ block m' l')
    (h : ¬(l = l' ∧ m = m')) : fischer p q = 0 :=
  block_le (S := (fischer.flip q).ker)
    (fun a z _ => block_le (S := (fischer (helicityMonomial m a z)).ker)
      (fun _ _ _ => (fischer_helicityMonomial ..).trans (ite_eq_right (by omega))) hq) hp

/-- The monomials are orthogonal, so inner products with them give the coefficients of a
polynomial. -/
theorem eq_sum_helicityMonomial (hp : p ∈ block m (m.natAbs + n)) :
    p = ∑ a ∈ range (n / 2 + 1),
      (fischer (helicityMonomial m a (n - 2 * a)) p / ((m.natAbs + a)! * a ! * (n - 2 * a)!)) •
        helicityMonomial m a (n - 2 * a) := by
  induction hp using Submodule.span_induction with
  | mem p h =>
    --> h : p ∈ {p | ∃ a z, m.natAbs + 2 * a + z = m.natAbs + n ∧ p = helicityMonomial m a z}
    obtain ⟨a, z, h, rfl⟩ := h
    --> a z : ℕ;  h : m.natAbs + 2 * a + z = m.natAbs + n
    --> ⊢ helicityMonomial m a z = ∑ a_1 ∈ range (n / 2 + 1), ((fischer (helicityMonomial m a_1 (n - 2 * a_1))) (helicityMonomial m a z) / (↑(m.natAbs + a_1)! * ↑a_1 ! * ↑(n - 2 * a_1)!)) • helicityMonomial m a_1 (n - 2 * a_1)
    rw [sum_eq_single_of_mem a (by grind) fun b _ hb => by simp [fischer_helicityMonomial, hb]]
    --> ⊢ helicityMonomial m a z = ((fischer (helicityMonomial m a (n - 2 * a))) (helicityMonomial m a z) / (↑(m.natAbs + a)! * ↑a ! * ↑(n - 2 * a)!)) • helicityMonomial m a (n - 2 * a)
    simp [fischer_helicityMonomial, show n - 2 * a = z by omega, Nat.factorial_ne_zero]
  --> ⊢ 0 = ∑ a ∈ range (n / 2 + 1), (… 0 / …) • helicityMonomial m a (n - 2 * a)
  | zero => simp
  --> q : Poly
  --> hx✝ : p ∈ Submodule.span ℝ {p | ∃ a z, m.natAbs + 2 * a + z = m.natAbs + n ∧ p = helicityMonomial m a z}
  --> hy✝ : q ∈ Submodule.span ℝ {p | ∃ a z, m.natAbs + 2 * a + z = m.natAbs + n ∧ p = helicityMonomial m a z}
  --> hp : p = ∑ a ∈ range (n / 2 + 1), ((fischer (helicityMonomial m a (n - 2 * a))) p / (↑(m.natAbs + a)! * ↑a ! * ↑(n - 2 * a)!)) • helicityMonomial m a (n - 2 * a)
  --> hq : q = ∑ a ∈ range (n / 2 + 1), ((fischer (helicityMonomial m a (n - 2 * a))) q / (↑(m.natAbs + a)! * ↑a ! * ↑(n - 2 * a)!)) • helicityMonomial m a (n - 2 * a)
  --> ⊢ p + q = ∑ a ∈ range (n / 2 + 1), (… (p + q) / …) • helicityMonomial m a (n - 2 * a)
  | add p q _ _ hp hq => simp only [map_add, add_div, add_smul, sum_add_distrib, ← hp, ← hq]
  --> r : ℝ
  --> hx✝ : p ∈ Submodule.span ℝ {p | ∃ a z, m.natAbs + 2 * a + z = m.natAbs + n ∧ p = helicityMonomial m a z}
  --> hp : p = ∑ a ∈ range (n / 2 + 1), ((fischer (helicityMonomial m a (n - 2 * a))) p / (↑(m.natAbs + a)! * ↑a ! * ↑(n - 2 * a)!)) • helicityMonomial m a (n - 2 * a)
  --> ⊢ r • p = ∑ a ∈ range (n / 2 + 1), (… (r • p) / …) • helicityMonomial m a (n - 2 * a)
  | smul r p _ hp => simp only [map_smul, smul_eq_mul, mul_div_assoc, mul_smul, ← smul_sum, ← hp]

/-! ### The solid harmonics -/

/-- `(2 n + 1)‼`, the mean of `‖x‖ ^ (2 n)` for the standard Gaussian. -/
def oddFactorial (n : ℕ) : ℝ := ∏ i ∈ range n, ((2 * i + 3 : ℕ) : ℝ)

@[simp] theorem oddFactorial_zero : oddFactorial 0 = 1 := rfl

theorem oddFactorial_succ (n : ℕ) : oddFactorial (n + 1) = oddFactorial n * (2 * n + 3) := by
  simp [oddFactorial, prod_range_succ]

theorem oddFactorial_pos (n : ℕ) : 0 < oddFactorial n := prod_pos fun _ _ => by positivity

/-- The matrix element of `cos θ` between the angular momenta `l` and `l - 1`, at the helicity
`±m`. -/
def dipoleElement (l m : ℕ) : ℝ := √(((l - m) * (l + m) : ℕ) / (4 * l ^ 2 - 1))

theorem dipoleElement_eq_zero {m : ℕ} (h : l ≤ m) : dipoleElement l m = 0 := by
  simp [dipoleElement, Nat.sub_eq_zero_of_le h]

theorem dipoleElement_sq {m : ℕ} (h : m ≤ l) :
    (4 * l ^ 2 - 1) * dipoleElement l m ^ 2 = l ^ 2 - m ^ 2 := by
  obtain rfl | hl := h.eq_or_lt
  --> h : m ≤ m  ⊢ (4 * ↑m ^ 2 - 1) * dipoleElement m m ^ 2 = ↑m ^ 2 - ↑m ^ 2
  · simp [dipoleElement_eq_zero]
  --> hl : m < l
  have : (0 : ℝ) < 4 * l ^ 2 - 1 := sub_pos.2 (mod_cast by nlinarith)
  rw [dipoleElement, sq_sqrt (by positivity), mul_div_cancel₀ _ this.ne']
  --> ⊢ ↑((l - m) * (l + m)) = ↑l ^ 2 - ↑m ^ 2
  push_cast [h]
  --> ⊢ (↑l - ↑m) * (↑l + ↑m) = ↑l ^ 2 - ↑m ^ 2
  ring

theorem dipoleElement_pos {m : ℕ} (h : m < l) : 0 < dipoleElement l m :=
  sqrt_pos.2 (div_pos (Nat.cast_pos.2 (mul_pos (by omega) (by omega)))
    (sub_pos.2 (mod_cast by nlinarith)))

/-- The solid harmonic, whose mean square on the unit sphere is `1`. It is `0` if `l < |m|`. -/
def solidHarmonic (l : ℕ) (m : ℤ) : Poly :=
  if l < m.natAbs then 0 else if l = m.natAbs then √(oddFactorial l / l !) • helicityMonomial m 0 0
  else (dipoleElement l m.natAbs)⁻¹ • (X 2 * solidHarmonic (l - 1) m -
    dipoleElement (l - 1) m.natAbs • (lengthSq * solidHarmonic (l - 1 - 1) m))

theorem solidHarmonic_eq_zero (h : l < m.natAbs) : solidHarmonic l m = 0 := by
  rw [solidHarmonic, ite_eq_left h]

theorem solidHarmonic_natAbs (m : ℤ) :
    solidHarmonic m.natAbs m = √(oddFactorial m.natAbs / m.natAbs !) • helicityMonomial m 0 0 := by
  rw [solidHarmonic, ite_eq_right (lt_irrefl _), ite_eq_left rfl]

@[simp] theorem solidHarmonic_zero : solidHarmonic 0 0 = 1 := by
  simpa [helicityMonomial] using solidHarmonic_natAbs 0

/-- The three-term recurrence of the associated Legendre functions. -/
theorem solidHarmonic_succ (l : ℕ) (m : ℤ) :
    dipoleElement (l + 1) m.natAbs • solidHarmonic (l + 1) m =
      X 2 * solidHarmonic l m -
        dipoleElement l m.natAbs • (lengthSq * solidHarmonic (l - 1) m) := by
  obtain h | h := lt_or_ge l m.natAbs
  --> h : l < m.natAbs
  · simp [dipoleElement_eq_zero h, dipoleElement_eq_zero h.le, solidHarmonic_eq_zero h]
  --> h : m.natAbs ≤ l
  · rw [solidHarmonic, ite_eq_right (by omega), ite_eq_right (by omega),
      smul_inv_smul₀ (dipoleElement_pos (by omega)).ne']
    --> ⊢ X 2 * solidHarmonic (l + 1 - 1) m - dipoleElement (l + 1 - 1) m.natAbs • (lengthSq * solidHarmonic (l + 1 - 1 - 1) m) = …
    rfl

/-- Induction along the recurrence relation. -/
theorem solid_induction {P : ℕ → Prop} (m : ℕ) (zero : ∀ l < m, P l) (first : P m)
    (step : ∀ l ≥ m, dipoleElement (l + 1) m ≠ 0 → P l → P (l - 1) → P (l + 1)) (l : ℕ) : P l := by
  induction l using Nat.strong_induction_on with | _ l ih
  --> ih : ∀ m < l, P m
  obtain h | rfl | h := lt_trichotomy l m
  --> h : l < m
  · exact zero l h
  --> zero : ∀ l_1 < l, P l_1;  first : P l
  --> step : ∀ l_1 ≥ l, dipoleElement (l_1 + 1) l ≠ 0 → P l_1 → P (l_1 - 1) → P (l_1 + 1)
  · exact first
  --> h : m < l
  · obtain ⟨k, rfl⟩ := Nat.exists_eq_add_of_lt h
    --> k : ℕ;  ih : ∀ m_1 < m + k + 1, P m_1;  h : m < m + k + 1  ⊢ P (m + k + 1)
    exact step _ (by omega) (dipoleElement_pos h).ne' (ih _ (by omega)) (ih _ (by omega))

/-- The solid harmonic has the degree `l` and the helicity `m`. -/
theorem solidHarmonic_mem (l : ℕ) (m : ℤ) : solidHarmonic l m ∈ block m l := by
  induction l using solid_induction m.natAbs with
  --> h : l < m.natAbs
  | zero l h => simp [solidHarmonic_eq_zero h]
  --> ⊢ solidHarmonic m.natAbs m ∈ block m m.natAbs
  | first => exact solidHarmonic_natAbs m ▸ Submodule.smul_mem _ _ (helicityMonomial_mem rfl)
  | step l _ h0 ih ih' =>
    --> a✝ : l ≥ m.natAbs;  h0 : dipoleElement (l + 1) m.natAbs ≠ 0;  ih : solidHarmonic l m ∈ block m l
    --> ih' : solidHarmonic (l - 1) m ∈ block m (l - 1)  ⊢ solidHarmonic (l + 1) m ∈ block m (l + 1)
    rw [← Submodule.smul_mem_iff _ h0, solidHarmonic_succ]
    --> ⊢ X 2 * solidHarmonic l m - dipoleElement l m.natAbs • (lengthSq * solidHarmonic (l - 1) m) ∈ block m (l + 1)
    refine sub_mem (block_le (S := (block m _).comap (.mulLeft ℝ _)) (fun a z h => ?_) ih) ?_
    --> a z : ℕ;  h : m.natAbs + 2 * a + z = l
    --> ⊢ helicityMonomial m a z ∈ Submodule.comap (LinearMap.mulLeft ℝ (X 2)) (block m (l + 1))
    · simpa [X_mul_helicityMonomial] using helicityMonomial_mem (by omega)
    --> ⊢ dipoleElement l m.natAbs • (lengthSq * solidHarmonic (l - 1) m) ∈ block m (l + 1)
    obtain rfl | hl := l.eq_zero_or_pos
    --> a✝ : 0 ≥ m.natAbs;  h0 : dipoleElement (0 + 1) m.natAbs ≠ 0;  ih : solidHarmonic 0 m ∈ block m 0
    --> ih' : solidHarmonic (0 - 1) m ∈ block m (0 - 1)
    --> ⊢ dipoleElement 0 m.natAbs • (lengthSq * solidHarmonic (0 - 1) m) ∈ block m (0 + 1)
    · simp [dipoleElement_eq_zero]
    --> hl : l > 0
    refine Submodule.smul_mem _ _ (block_le (S := (block m _).comap (.mulLeft ℝ _)) ?_ ih')
    --> ⊢ ∀ (a z : ℕ), m.natAbs + 2 * a + z = l - 1 → helicityMonomial m a z ∈ Submodule.comap (LinearMap.mulLeft ℝ lengthSq) (block m (l + 1))
    intro a z h
    --> a z : ℕ;  h : m.natAbs + 2 * a + z = l - 1
    simpa [lengthSq_mul_helicityMonomial] using add_mem
      (Submodule.smul_mem _ _ (helicityMonomial_mem (by omega))) (helicityMonomial_mem (by omega))

/-- Differentiating along the axis lowers the angular momentum by one, and keeps the helicity. -/
theorem pderiv_solidHarmonic (l : ℕ) (m : ℤ) :
    pderiv 2 (solidHarmonic l m) =
      ((2 * l + 1) * dipoleElement l m.natAbs) • solidHarmonic (l - 1) m := by
  induction l using solid_induction m.natAbs with
  --> h : l < m.natAbs
  | zero l h => simp [solidHarmonic_eq_zero h, dipoleElement_eq_zero h.le]
  --> ⊢ (pderiv 2) (solidHarmonic m.natAbs m) = ((2 * ↑m.natAbs + 1) * dipoleElement m.natAbs m.natAbs) • solidHarmonic (m.natAbs - 1) m
  | first => simp [solidHarmonic_natAbs, dipoleElement_eq_zero, helicityMonomial]
  | step l hl h0 ih ih' =>
    --> hl : l ≥ m.natAbs;  h0 : dipoleElement (l + 1) m.natAbs ≠ 0
    --> ih : (pderiv 2) (solidHarmonic l m) = ((2 * ↑l + 1) * dipoleElement l m.natAbs) • solidHarmonic (l - 1) m
    --> ih' : (pderiv 2) (solidHarmonic (l - 1) m) = ((2 * ↑(l - 1) + 1) * dipoleElement (l - 1) m.natAbs) • solidHarmonic (l - 1 - 1) m
    --> ⊢ (pderiv 2) (solidHarmonic (l + 1) m) = ((2 * ↑(l + 1) + 1) * dipoleElement (l + 1) m.natAbs) • solidHarmonic (l + 1 - 1) m
    have key :
        dipoleElement (l + 1) m.natAbs * ((2 * (l + 1 : ℕ) + 1) * dipoleElement (l + 1) m.natAbs) =
          1 + (2 * l - 1) * dipoleElement l m.natAbs ^ 2 := by
      refine mul_left_cancel₀ (a := (2 * l + 1 : ℝ)) (by positivity) ?_
      --> ⊢ (2 * ↑l + 1) * (dipoleElement (l + 1) m.natAbs * …) = (2 * ↑l + 1) * (1 + …)
      linear_combination (norm := (push_cast; ring)) dipoleElement_sq (hl.trans l.le_succ) -
        dipoleElement_sq hl
    have hsq : pderiv 2 lengthSq = 2 * X 2 := by simp [lengthSq, two_mul]
    -- Differentiate the recurrence, and use it once more at the degree below.
    rw [← smul_right_inj h0, ← Derivation.map_smul, solidHarmonic_succ, smul_smul, key]
    --> ⊢ (pderiv 2) (X 2 * solidHarmonic l m - dipoleElement l m.natAbs • (lengthSq * solidHarmonic (l - 1) m)) = (1 + (2 * ↑l - 1) * dipoleElement l m.natAbs ^ 2) • solidHarmonic (l + 1 - 1) m
    simp only [map_sub, Derivation.map_smul, pderiv_mul, ih, ih', hsq, pderiv_X_self]
    --> ⊢ 1 * solidHarmonic l m + X 2 * ((2 * ↑l + 1) * dipoleElement l m.natAbs) • solidHarmonic (l - 1) m - dipoleElement l m.natAbs • (2 * X 2 * solidHarmonic (l - 1) m + lengthSq * ((2 * ↑(l - 1) + 1) * dipoleElement (l - 1) m.natAbs) • solidHarmonic (l - 1 - 1) m) = …
    obtain _ | l := l
    --> hl : 0 ≥ m.natAbs;  h0 : dipoleElement (0 + 1) m.natAbs ≠ 0
    --> ih : (pderiv 2) (solidHarmonic 0 m) = ((2 * ↑0 + 1) * dipoleElement 0 m.natAbs) • solidHarmonic (0 - 1) m
    --> ih' : (pderiv 2) (solidHarmonic (0 - 1) m) = ((2 * ↑(0 - 1) + 1) * dipoleElement (0 - 1) m.natAbs) • solidHarmonic (0 - 1 - 1) m
    --> key : dipoleElement (0 + 1) m.natAbs * ((2 * ↑(0 + 1) + 1) * dipoleElement (0 + 1) m.natAbs) = 1 + (2 * ↑0 - 1) * dipoleElement 0 m.natAbs ^ 2
    --> ⊢ 1 * solidHarmonic 0 m + X 2 * ((2 * ↑0 + 1) * dipoleElement 0 m.natAbs) • solidHarmonic (0 - 1) m - dipoleElement 0 m.natAbs • (2 * X 2 * solidHarmonic (0 - 1) m + lengthSq * ((2 * ↑(0 - 1) + 1) * dipoleElement (0 - 1) m.natAbs) • solidHarmonic (0 - 1 - 1) m) = (1 + (2 * ↑0 - 1) * dipoleElement 0 m.natAbs ^ 2) • solidHarmonic (0 + 1 - 1) m
    · simp [dipoleElement_eq_zero]
    --> hl : l + 1 ≥ m.natAbs;  h0 : dipoleElement (l + 1 + 1) m.natAbs ≠ 0
    --> ih : (pderiv 2) (solidHarmonic (l + 1) m) = ((2 * ↑(l + 1) + 1) * dipoleElement (l + 1) m.natAbs) • solidHarmonic (l + 1 - 1) m
    --> ih' : (pderiv 2) (solidHarmonic (l + 1 - 1) m) = ((2 * ↑(l + 1 - 1) + 1) * dipoleElement (l + 1 - 1) m.natAbs) • solidHarmonic (l + 1 - 1 - 1) m
    --> key : dipoleElement (l + 1 + 1) m.natAbs * ((2 * ↑(l + 1 + 1) + 1) * dipoleElement (l + 1 + 1) m.natAbs) = 1 + (2 * ↑(l + 1) - 1) * dipoleElement (l + 1) m.natAbs ^ 2
    --> ⊢ 1 * solidHarmonic (l + 1) m + X 2 * ((2 * ↑(l + 1) + 1) * dipoleElement (l + 1) m.natAbs) • solidHarmonic (l + 1 - 1) m - dipoleElement (l + 1) m.natAbs • (2 * X 2 * solidHarmonic (l + 1 - 1) m + lengthSq * ((2 * ↑(l + 1 - 1) + 1) * dipoleElement (l + 1 - 1) m.natAbs) • solidHarmonic (l + 1 - 1 - 1) m) = (1 + (2 * ↑(l + 1) - 1) * dipoleElement (l + 1) m.natAbs ^ 2) • solidHarmonic (l + 1 + 1 - 1) m
    · push_cast
      --> ⊢ 1 * solidHarmonic (l + 1) m + X 2 * ((2 * (↑l + 1) + 1) * dipoleElement (l + 1) m.natAbs) • solidHarmonic l m - dipoleElement (l + 1) m.natAbs • (2 * X 2 * solidHarmonic l m + lengthSq * ((2 * ↑l + 1) * dipoleElement l m.natAbs) • solidHarmonic (l - 1) m) = (1 + (2 * (↑l + 1) - 1) * dipoleElement (l + 1) m.natAbs ^ 2) • solidHarmonic (l + 1) m
      linear_combination (norm := algebra)
        -(((2 * l + 1) * dipoleElement (l + 1) m.natAbs) • solidHarmonic_succ l m)

/-- The solid harmonics solve Laplace's equation. -/
theorem isHarmonic_solidHarmonic (l : ℕ) (m : ℤ) : IsHarmonic (solidHarmonic l m) l := by
  have hom (l) : (solidHarmonic l m).IsHomogeneous l :=
    block_le (S := homogeneousSubmodule _ _ l)
      (fun a z h => helicityMonomial_eq .. ▸ isHomogeneous_monomial _ (by simp [exponents]; /-> a z : ℕ;  h : m.natAbs + 2 * a + z = l  ⊢ m.toNat + a + ((-m).toNat + a) + z = l -/ omega))
      (solidHarmonic_mem l m)
  refine ⟨hom l, ?_⟩
  --> ⊢ laplace (solidHarmonic l m) = 0
  induction l using solid_induction m.natAbs with
  --> h : l < m.natAbs
  | zero l h => simp [solidHarmonic_eq_zero h]
  | first =>
    --> ⊢ laplace (solidHarmonic m.natAbs m) = 0
    rw [solidHarmonic_natAbs]
    --> ⊢ laplace (√(oddFactorial m.natAbs / ↑m.natAbs !) • helicityMonomial m 0 0) = 0
    obtain ⟨k, rfl | rfl⟩ := m.eq_nat_or_neg <;> simp [helicityMonomial, laplace_apply]
  | step l _ h0 ih ih' =>
    --> a✝ : l ≥ m.natAbs;  h0 : dipoleElement (l + 1) m.natAbs ≠ 0;  ih : laplace (solidHarmonic l m) = 0
    --> ih' : laplace (solidHarmonic (l - 1) m) = 0  ⊢ laplace (solidHarmonic (l + 1) m) = 0
    have hX (p : Poly) : laplace (X 2 * p) = X 2 * laplace p + 2 * pderiv 2 p := by
      simp [laplace_apply]
      --> ⊢ 2 • (X 2 * (pderiv 1) ((pderiv 0) p)) + (X 2 * (pderiv 2) ((pderiv 2) p) + (pderiv 2) p + (pderiv 2) p) = X 2 * (2 • (pderiv 1) ((pderiv 0) p) + (pderiv 2) ((pderiv 2) p)) + 2 * (pderiv 2) p
      algebra
    rw [← smul_right_inj h0, ← map_smul, solidHarmonic_succ, map_sub, map_smul, hX,
      laplace_lengthSq_mul (hom _), ih, ih', pderiv_solidHarmonic]
    --> ⊢ X 2 * 0 + 2 * ((2 * ↑l + 1) * dipoleElement l m.natAbs) • solidHarmonic (l - 1) m - dipoleElement l m.natAbs • (lengthSq * 0 + (4 * ↑(l - 1) + 6) • solidHarmonic (l - 1) m) = dipoleElement (l + 1) m.natAbs • 0
    obtain _ | l := l
    --> a✝ : 0 ≥ m.natAbs;  h0 : dipoleElement (0 + 1) m.natAbs ≠ 0;  ih : laplace (solidHarmonic 0 m) = 0
    --> ih' : laplace (solidHarmonic (0 - 1) m) = 0
    --> ⊢ X 2 * 0 + 2 * ((2 * ↑0 + 1) * dipoleElement 0 m.natAbs) • solidHarmonic (0 - 1) m - dipoleElement 0 m.natAbs • (lengthSq * 0 + (4 * ↑(0 - 1) + 6) • solidHarmonic (0 - 1) m) = dipoleElement (0 + 1) m.natAbs • 0
    · simp [dipoleElement_eq_zero]
    --> a✝ : l + 1 ≥ m.natAbs;  h0 : dipoleElement (l + 1 + 1) m.natAbs ≠ 0
    --> ih : laplace (solidHarmonic (l + 1) m) = 0;  ih' : laplace (solidHarmonic (l + 1 - 1) m) = 0
    --> ⊢ X 2 * 0 + 2 * ((2 * ↑(l + 1) + 1) * dipoleElement (l + 1) m.natAbs) • solidHarmonic (l + 1 - 1) m - dipoleElement (l + 1) m.natAbs • (lengthSq * 0 + (4 * ↑(l + 1 - 1) + 6) • solidHarmonic (l + 1 - 1) m) = dipoleElement (l + 1 + 1) m.natAbs • 0
    · push_cast
      --> ⊢ X 2 * 0 + 2 * ((2 * (↑l + 1) + 1) * dipoleElement (l + 1) m.natAbs) • solidHarmonic l m - dipoleElement (l + 1) m.natAbs • (lengthSq * 0 + (4 * ↑l + 6) • solidHarmonic l m) = …
      algebra

/-- The norm of a solid harmonic in Fischer's product. -/
theorem fischer_solidHarmonic (h : m.natAbs ≤ l) :
    fischer (solidHarmonic l m) (solidHarmonic l m) = oddFactorial l := by
  induction l, h using Nat.le_induction with
  | base =>
    --> ⊢ (fischer (solidHarmonic m.natAbs m)) (solidHarmonic m.natAbs m) = oddFactorial m.natAbs
    simp only [solidHarmonic_natAbs, map_smul, LinearMap.smul_apply, smul_smul,
      fischer_helicityMonomial]
    --> ⊢ ((√(oddFactorial m.natAbs / ↑m.natAbs !) * √(oddFactorial m.natAbs / ↑m.natAbs !)) • if True ∧ True ∧ True then ↑(m.natAbs + 0)! * ↑0! * ↑0! else 0) = oddFactorial m.natAbs
    rw [mul_self_sqrt (by positivity [oddFactorial_pos m.natAbs])]
    --> ⊢ (… • …) = oddFactorial m.natAbs
    simp [field]
  | succ l hl ih =>
    --> hl : m.natAbs ≤ l;  ih : (fischer (solidHarmonic l m)) (solidHarmonic l m) = oddFactorial l
    --> ⊢ (fischer (solidHarmonic (l + 1) m)) (solidHarmonic (l + 1) m) = oddFactorial (l + 1)
    refine mul_left_cancel₀ (dipoleElement_pos (Nat.lt_succ_of_le hl)).ne' ?_
    --> ⊢ dipoleElement l.succ m.natAbs * … = dipoleElement l.succ m.natAbs * oddFactorial (l + 1)
    have := congr(fischer $(solidHarmonic_succ l m) (solidHarmonic (l + 1) m))
    --> this : (fischer (dipoleElement (l + 1) m.natAbs • solidHarmonic (l + 1) m)) (solidHarmonic (l + 1) m) = (fischer (X 2 * solidHarmonic l m - dipoleElement l m.natAbs • (lengthSq * solidHarmonic (l - 1) m))) (solidHarmonic (l + 1) m)
    simp [fischer_X_mul, fischer_lengthSq_mul, (isHarmonic_solidHarmonic _ _).laplace_eq,
      pderiv_solidHarmonic, ih] at this
    --> this : dipoleElement (l + 1) m.natAbs * (fischer (solidHarmonic (l + 1) m)) (solidHarmonic (l + 1) m) = (2 * (↑l + 1) + 1) * dipoleElement (l + 1) m.natAbs * oddFactorial l
    rw [this, oddFactorial_succ]
    --> ⊢ (2 * (↑l + 1) + 1) * dipoleElement (l + 1) m.natAbs * oddFactorial l = dipoleElement l.succ m.natAbs * (oddFactorial l * (2 * ↑l + 3))
    ring

/-- The coefficient of `helicityMonomial m a (k - 2 a)` in `solidHarmonic (m + k) m`. -/
def solidCoeff (m k a : ℕ) : ℝ :=
  if 2 * a ≤ k then (-1 / 2) ^ a * √((2 * (m + k) + 1 : ℕ) * (2 * m + k)! * k ! / 2 ^ m) /
    ((m + a)! * a ! * (k - 2 * a)!)
  else 0

/-- The coefficients of a solid harmonic in closed form, as its inner products with the
monomials. -/
theorem fischer_helicityMonomial_solidHarmonic (m : ℤ) {a z k : ℕ} (h : 2 * a + z = k) :
    fischer (helicityMonomial m a z) (solidHarmonic (m.natAbs + k) m) =
      (-1 / 2) ^ a *
        √((2 * (m.natAbs + k) + 1 : ℕ) * (2 * m.natAbs + k)! * k ! / 2 ^ m.natAbs) := by
  induction a generalizing z with
  | succ a ih =>
    -- A harmonic is orthogonal to `‖x‖ ^ 2` times anything, so trade `X 0 * X 1` for `-z ^ 2 / 2`.
    --> ih : ∀ {z : ℕ}, 2 * a + z = k → (fischer (helicityMonomial m a z)) (solidHarmonic (m.natAbs + k) m) = (-1 / 2) ^ a * √(↑(2 * (m.natAbs + k) + 1) * ↑(2 * m.natAbs + k)! * ↑k ! / 2 ^ m.natAbs)
    --> h : 2 * (a + 1) + z = k
    --> ⊢ (fischer (helicityMonomial m (a + 1) z)) (solidHarmonic (m.natAbs + k) m) = (-1 / 2) ^ (a + 1) * …
    have := fischer_lengthSq_mul (helicityMonomial m a z) (solidHarmonic (m.natAbs + k) m)
    --> this : (fischer (lengthSq * helicityMonomial m a z)) (solidHarmonic (m.natAbs + k) m) = (fischer (helicityMonomial m a z)) (laplace (solidHarmonic (m.natAbs + k) m))
    simp only [(isHarmonic_solidHarmonic _ _).laplace_eq, lengthSq_mul_helicityMonomial, map_add,
      map_smul, map_zero, LinearMap.add_apply, LinearMap.smul_apply, smul_eq_mul] at this
    --> this : 2 * (fischer (helicityMonomial m (a + 1) z)) (solidHarmonic (m.natAbs + k) m) + (fischer (helicityMonomial m a (z + 2))) (solidHarmonic (m.natAbs + k) m) = 0
    linear_combination (this - @ih (z + 2) (by omega)) / 2
  | zero =>
    --> h : 2 * 0 + z = k
    --> ⊢ (fischer (helicityMonomial m 0 z)) (solidHarmonic (m.natAbs + k) m) = (-1 / 2) ^ 0 * …
    obtain rfl : z = k := by omega
    --> ⊢ (fischer (helicityMonomial m 0 z)) (solidHarmonic (m.natAbs + z) m) = (-1 / 2) ^ 0 * √(↑(2 * (m.natAbs + z) + 1) * ↑(2 * m.natAbs + z)! * ↑z ! / 2 ^ m.natAbs)
    clear h
    rw [pow_zero, one_mul]
    -- Each remaining factor `z` acts as a derivative, until the harmonic is a monomial.
    --> ⊢ (fischer (helicityMonomial m 0 z)) (solidHarmonic (m.natAbs + z) m) = √(↑(2 * (m.natAbs + z) + 1) * ↑(2 * m.natAbs + z)! * ↑z ! / 2 ^ m.natAbs)
    induction z with
    | zero =>
      --> ⊢ (fischer (helicityMonomial m 0 0)) (solidHarmonic (m.natAbs + 0) m) = √(↑(2 * (m.natAbs + 0) + 1) * ↑(2 * m.natAbs + 0)! * ↑0! / 2 ^ m.natAbs)
      simp only [add_zero, solidHarmonic_natAbs, map_smul, fischer_helicityMonomial, and_self,
        ite_true, smul_eq_mul]
      --> ⊢ √(oddFactorial m.natAbs / ↑m.natAbs !) * (↑m.natAbs ! * ↑0! * ↑0!) = √(↑(2 * m.natAbs + 1) * ↑(2 * m.natAbs)! * ↑0! / 2 ^ m.natAbs)
      generalize m.natAbs = n
      --> n : ℕ  ⊢ √(oddFactorial n / ↑n !) * (↑n ! * ↑0! * ↑0!) = √(↑(2 * n + 1) * ↑(2 * n)! * ↑0! / 2 ^ n)
      have : oddFactorial n = (2 * n + 1) * (2 * n)! / (2 ^ n * n !) := by
        induction n with
        --> ⊢ oddFactorial 0 = (2 * ↑0 + 1) * ↑(2 * 0)! / (2 ^ 0 * ↑0!)
        | zero => simp
        | succ n ih =>
          --> ih : oddFactorial n = (2 * ↑n + 1) * ↑(2 * n)! / (2 ^ n * ↑n !)
          --> ⊢ oddFactorial (n + 1) = (2 * ↑(n + 1) + 1) * ↑(2 * (n + 1))! / (2 ^ (n + 1) * ↑(n + 1)!)
          push_cast [oddFactorial_succ, ih, Nat.mul_succ, Nat.factorial_succ]
          --> ⊢ (2 * ↑n + 1) * ↑(2 * n)! / (2 ^ n * ↑n !) * (2 * ↑n + 3) = (2 * (↑n + 1) + 1) * ((2 * ↑n + 1 + 1) * ((2 * ↑n + 1) * ↑(2 * n)!)) / (2 ^ (n + 1) * ((↑n + 1) * ↑n !))
          field
      rw [this, eq_comm, sqrt_eq_iff_eq_sq, mul_pow, sq_sqrt]
      --> ⊢ ↑(2 * n + 1) * ↑(2 * n)! * ↑0! / 2 ^ n = (2 * ↑n + 1) * ↑(2 * n)! / (2 ^ n * ↑n !) / ↑n ! * (↑n ! * ↑0! * ↑0!) ^ 2
      · simp [field]
      --> ⊢ 0 ≤ (2 * ↑n + 1) * ↑(2 * n)! / (2 ^ n * ↑n !) / ↑n !
      all_goals positivity
    | succ z ih =>
      --> ih : (fischer (helicityMonomial m 0 z)) (solidHarmonic (m.natAbs + z) m) = √(↑(2 * (m.natAbs + z) + 1) * ↑(2 * m.natAbs + z)! * ↑z ! / 2 ^ m.natAbs)
      --> ⊢ (fischer (helicityMonomial m 0 (z + 1))) (solidHarmonic (m.natAbs + (z + 1)) m) = √(↑(2 * (m.natAbs + (z + 1)) + 1) * ↑(2 * m.natAbs + (z + 1))! * ↑(z + 1)! / 2 ^ m.natAbs)
      rw [← X_mul_helicityMonomial, fischer_X_mul, pderiv_solidHarmonic, map_smul,
        Nat.add_succ_sub_one, ih]
      --> ⊢ ((2 * ↑(m.natAbs + (z + 1)) + 1) * dipoleElement (m.natAbs + (z + 1)) m.natAbs) • √(↑(2 * (m.natAbs + z) + 1) * ↑(2 * m.natAbs + z)! * ↑z ! / 2 ^ m.natAbs) = …
      generalize m.natAbs = n
      --> n : ℕ
      --> ⊢ ((2 * ↑(n + (z + 1)) + 1) * dipoleElement (n + (z + 1)) n) • √(↑(2 * (n + z) + 1) * ↑(2 * n + z)! * ↑z ! / 2 ^ n) = √(↑(2 * (n + (z + 1)) + 1) * ↑(2 * n + (z + 1))! * ↑(z + 1)! / 2 ^ n)
      have hlt : n < n + (z + 1) := by omega
      rw [eq_comm, smul_eq_mul, sqrt_eq_iff_eq_sq, mul_pow, sq_sqrt]
      --> ⊢ … / 2 ^ n = ((2 * ↑(n + (z + 1)) + 1) * dipoleElement (n + (z + 1)) n) ^ 2 * (↑(2 * (n + z) + 1) * ↑(2 * n + z)! * ↑z ! / 2 ^ n)
      · have := dipoleElement_sq hlt.le
        --> this : (4 * ↑(n + (z + 1)) ^ 2 - 1) * dipoleElement (n + (z + 1)) n ^ 2 = ↑(n + (z + 1)) ^ 2 - ↑n ^ 2
        push_cast [← add_assoc, Nat.factorial_succ] at this ⊢
        --> this : (4 * (↑n + ↑z + 1) ^ 2 - 1) * dipoleElement (n + z + 1) n ^ 2 = (↑n + ↑z + 1) ^ 2 - ↑n ^ 2
        --> ⊢ (2 * (↑n + ↑z + 1) + 1) * ((2 * ↑n + ↑z + 1) * ↑(2 * n + z)!) * ((↑z + 1) * ↑z !) / 2 ^ n = ((2 * (↑n + ↑z + 1) + 1) * dipoleElement (n + z + 1) n) ^ 2 * ((2 * (↑n + ↑z) + 1) * ↑(2 * n + z)! * ↑z ! / 2 ^ n)
        linear_combination -((2 * n + 2 * z + 3) * (2 * n + z)! * z ! / 2 ^ n : ℝ) * this
      --> ⊢ 0 ≤ ↑(2 * (n + z) + 1) * ↑(2 * n + z)! * ↑z ! / 2 ^ n
      all_goals positivity [dipoleElement_pos hlt]

theorem mul_binaryForm_eq_sum (m : ℤ) (k : ℕ) (c : ℕ → ℝ) :
    helicityMonomial m 0 (k % 2) * binaryForm (k / 2) c (X 0 * X 1) (X 2 * X 2) =
      ∑ a ∈ range (k / 2 + 1), c a • helicityMonomial m a (k - 2 * a) := by
  refine (mul_sum ..).trans (sum_congr rfl fun a ha => ?_)
  --> a : ℕ;  ha : a ∈ range (k / 2 + 1)
  --> ⊢ helicityMonomial m 0 (k % 2) * c a • ((X 0 * X 1) ^ a * (X 2 * X 2) ^ (k / 2 - a)) = …
  rw [show k - 2 * a = k % 2 + 2 * (k / 2 - a) by grind]
  --> ⊢ … = c a • helicityMonomial m a (k % 2 + 2 * (k / 2 - a))
  simp only [helicityMonomial, smul_eq_C_mul]
  --> ⊢ X 0 ^ (m.toNat + 0) * X 1 ^ ((-m).toNat + 0) * X 2 ^ (k % 2) * (C (c a) * …) = C (c a) * (X 0 ^ (m.toNat + a) * X 1 ^ ((-m).toNat + a) * X 2 ^ (k % 2 + 2 * (k / 2 - a)))
  ring

/-- A solid harmonic as an explicit sum of monomials. -/
theorem solidHarmonic_eq_sum (m : ℤ) (k : ℕ) :
    solidHarmonic (m.natAbs + k) m =
      ∑ a ∈ range (k / 2 + 1), solidCoeff m.natAbs k a • helicityMonomial m a (k - 2 * a) :=
  (eq_sum_helicityMonomial (solidHarmonic_mem _ m)).trans <| sum_congr rfl fun a ha => by
    --> ⊢ ((fischer (helicityMonomial m a (k - 2 * a))) (solidHarmonic (m.natAbs + k) m) / (↑(m.natAbs + a)! * ↑a ! * ↑(k - 2 * a)!)) • helicityMonomial m a (k - 2 * a) = solidCoeff m.natAbs k a • helicityMonomial m a (k - 2 * a)
    rw [fischer_helicityMonomial_solidHarmonic m (by grind), solidCoeff, ite_eq_left (by grind)]

/-! ### The two bases -/

/-- The squared norm of `lengthSq ^ n * solidHarmonic l m`. -/
def radialNorm (n l : ℕ) : ℝ := 2 ^ n * n ! * oddFactorial (l + n)

theorem radialNorm_pos (n l : ℕ) : 0 < radialNorm n l :=
  mul_pos (by positivity) (oddFactorial_pos _)

theorem radialNorm_succ (n l : ℕ) :
    radialNorm (n + 1) l = 2 * (n + 1) * (2 * (n + 1) + 2 * l + 1) * radialNorm n l := by
  push_cast [radialNorm, ← add_assoc, oddFactorial_succ, Nat.factorial_succ]
  --> ⊢ 2 ^ (n + 1) * ((↑n + 1) * ↑n !) * (oddFactorial (l + n) * (2 * (↑l + ↑n) + 3)) = … * (2 ^ n * ↑n ! * oddFactorial (l + n))
  ring

/-- The state with `n` radial nodes, angular momentum `l` and helicity `m`. -/
def spherical (m : ℤ) (n l : ℕ) : Poly := (√(radialNorm n l))⁻¹ • (lengthSq ^ n * solidHarmonic l m)

/-- The normalised monomial `helicityMonomial m a z`. -/
def cylindrical (m : ℤ) (a z : ℕ) : Poly :=
  numberState (X 0) (m.toNat + a) * numberState (X 1) ((-m).toNat + a) * numberState (X 2) z

/-- The normalisation of a state with three definite numbers of quanta. -/
theorem cylindrical_eq (m : ℤ) (a z : ℕ) :
    cylindrical m a z = (√((m.natAbs + a)! * a ! * z !))⁻¹ • helicityMonomial m a z := by
  simp only [cylindrical, numberState, smul_mul_smul_comm, helicityMonomial]
  --> ⊢ ((√↑(m.toNat + a)!)⁻¹ * (√↑((-m).toNat + a)!)⁻¹ * (√↑z !)⁻¹) • (X 0 ^ (m.toNat + a) * X 1 ^ ((-m).toNat + a) * X 2 ^ z) = … • (X 0 ^ (m.toNat + a) * X 1 ^ ((-m).toNat + a) * X 2 ^ z)
  congr 1
  --> ⊢ (√↑(m.toNat + a)!)⁻¹ * (√↑((-m).toNat + a)!)⁻¹ * (√↑z !)⁻¹ = (√(↑(m.natAbs + a)! * ↑a ! * ↑z !))⁻¹
  obtain ⟨k, rfl | rfl⟩ := m.eq_nat_or_neg <;> simp [field]

/-- The overlap of the spherical state with `n` nodes and the cylindrical state with `a` pairs of
transverse quanta, at helicity `± m` and degree `m + e`. -/
def bracket (m e n a : ℕ) : ℝ :=
  √((m + a)! * a ! * (e - 2 * a)!) / √(radialNorm n (m + (e - 2 * n))) *
    cauchyProduct (binomial 2 1 n) (solidCoeff m (e - 2 * n)) a

/-- The matrix `bracket` expands each spherical state in the cylindrical ones of the same degree and
helicity. -/
theorem spherical_eq_sum (m : ℤ) {e : ℕ} (h : n < e / 2 + 1) :
    spherical m n (m.natAbs + (e - 2 * n)) =
      ∑ a ∈ range (e / 2 + 1), bracket m.natAbs e n a • cylindrical m a (e - 2 * a) := by
  rw [spherical, solidHarmonic_eq_sum, ← mul_binaryForm_eq_sum, mul_left_comm, lengthSq,
    ← one_smul ℝ (X 2 * X 2 : Poly), ← binaryForm_binomial, one_smul,
    binaryForm_mul (q := solidCoeff _ _) (binomial_eq_zero _ _ _)
      fun a ha => ite_eq_right (by omega),
    show n + (e - 2 * n) / 2 = e / 2 by omega, show (e - 2 * n) % 2 = e % 2 by omega,
    mul_binaryForm_eq_sum, smul_sum]
  --> ⊢ ∑ x ∈ range (e / 2 + 1), (√(radialNorm n (m.natAbs + (e - 2 * n))))⁻¹ • cauchyProduct (binomial 2 1 n) (solidCoeff m.natAbs (e - 2 * n)) x • helicityMonomial m x (e - 2 * x) = …
  refine sum_congr rfl fun a _ => ?_
  --> a : ℕ;  x✝ : a ∈ range (e / 2 + 1)
  --> ⊢ … • cauchyProduct (binomial 2 1 n) (solidCoeff m.natAbs (e - 2 * n)) a • helicityMonomial m a (e - 2 * a) = …
  rw [cylindrical_eq, smul_smul, smul_smul, bracket]
  --> ⊢ (… * …) • helicityMonomial m a (e - 2 * a) = (√(↑(m.natAbs + a)! * ↑a ! * ↑(e - 2 * a)!) / √(radialNorm n (m.natAbs + (e - 2 * n))) * cauchyProduct (binomial 2 1 n) (solidCoeff m.natAbs (e - 2 * n)) a * (√(↑(m.natAbs + a)! * ↑a ! * ↑(e - 2 * a)!))⁻¹) • helicityMonomial m a (e - 2 * a)
  field_simp

theorem fischer_lengthSq_pow_mul (h : IsHarmonic q l) (p : Poly) (n : ℕ) :
    fischer (lengthSq ^ n * p) (lengthSq ^ n * q) =
      radialNorm n l / oddFactorial l * fischer p q := by
  induction n with
  --> ⊢ (fischer (lengthSq ^ 0 * p)) (lengthSq ^ 0 * q) = radialNorm 0 l / oddFactorial l * (fischer p) q
  | zero => simp [radialNorm, (oddFactorial_pos l).ne']
  | succ n ih =>
    --> ih : (fischer (lengthSq ^ n * p)) (lengthSq ^ n * q) = radialNorm n l / oddFactorial l * (fischer p) q
    --> ⊢ (fischer (lengthSq ^ (n + 1) * p)) (lengthSq ^ (n + 1) * q) = radialNorm (n + 1) l / oddFactorial l * (fischer p) q
    nth_rw 1 [pow_succ']
    --> ⊢ (fischer (lengthSq * lengthSq ^ n * p)) (lengthSq ^ (n + 1) * q) = …
    rw [mul_assoc, fischer_lengthSq_mul, h.laplace_pow_mul]
    --> ⊢ (fischer (lengthSq ^ n * p)) ((2 * ↑(n + 1) * (2 * ↑(n + 1) + 2 * ↑l + 1)) • (lengthSq ^ (n + 1 - 1) * q)) = …
    simp [ih, radialNorm_succ, field]

/-- The spherical and cylindrical states are orthonormal bases of the same space. -/
theorem isOrthogonal_bracket (m e : ℕ) : IsOrthogonal (e / 2 + 1) (bracket m e) := by
  intro i hi j hj
  --> i : ℕ;  hi : i < e / 2 + 1;  j : ℕ;  hj : j < e / 2 + 1
  --> ⊢ ∑ k ∈ range (e / 2 + 1), bracket m e i k * bracket m e j k = if i = j then 1 else 0
  wlog h : j ≤ i
  --> this : ∀ (m e i : ℕ), i < e / 2 + 1 → ∀ j < e / 2 + 1, j ≤ i → ∑ k ∈ range (e / 2 + 1), bracket m e i k * bracket m e j k = if i = j then 1 else 0
  --> h : ¬j ≤ i
  · simpa [mul_comm, eq_comm] using this m e j hj i hi (by omega)
  -- The cylindrical states are orthonormal, so the sum is the inner product of two spherical ones.
  --> h : j ≤ i
  have cyl (a b : ℕ) : fischer (cylindrical m a (e - 2 * a)) (cylindrical m b (e - 2 * b)) =
      if a = b then 1 else 0 := by
    obtain rfl | h := eq_or_ne a b <;> simp [cylindrical_eq, fischer_helicityMonomial, field, *]
  trans fischer (spherical m i ((m : ℤ).natAbs + (e - 2 * i)))
    (spherical m j ((m : ℤ).natAbs + (e - 2 * j)))
  --> ⊢ … = (fischer (spherical (↑m) i ((↑m).natAbs + (e - 2 * i)))) (spherical (↑m) j ((↑m).natAbs + (e - 2 * j)))
  · rw [spherical_eq_sum _ hi, spherical_eq_sum _ hj, map_sum]
    --> ⊢ … = ∑ x ∈ range (e / 2 + 1), (fischer (∑ a ∈ range (e / 2 + 1), bracket (↑m).natAbs e i a • cylindrical (↑m) a (e - 2 * a))) (bracket (↑m).natAbs e j x • cylindrical (↑m) x (e - 2 * x))
    exact sum_congr rfl fun a ha => by simp [cyl, ha, mul_comm (bracket m e i a)]
  -- Remove their common power of the length. Any power that is left acts as a Laplacian on a
  -- harmonic.
  --> ⊢ (fischer (spherical (↑m) i ((↑m).natAbs + (e - 2 * i)))) (spherical (↑m) j ((↑m).natAbs + (e - 2 * j))) = if i = j then 1 else 0
  obtain ⟨k, rfl⟩ := exists_add_of_le h
  --> k : ℕ;  hi : j + k < e / 2 + 1;  h : j ≤ j + k
  --> ⊢ (fischer (spherical (↑m) (j + k) ((↑m).natAbs + (e - 2 * (j + k))))) … = if j + k = j then 1 else 0
  simp only [spherical, map_smul, LinearMap.smul_apply, pow_add, mul_assoc,
    fischer_lengthSq_pow_mul (isHarmonic_solidHarmonic _ _)]
  --> ⊢ (√(radialNorm j ((↑m).natAbs + (e - 2 * j))))⁻¹ • (√(radialNorm (j + k) ((↑m).natAbs + (e - 2 * (j + k)))))⁻¹ • (radialNorm j ((↑m).natAbs + (e - 2 * j)) / oddFactorial ((↑m).natAbs + (e - 2 * j)) * (fischer (lengthSq ^ k * solidHarmonic ((↑m).natAbs + (e - 2 * (j + k))) ↑m)) (solidHarmonic ((↑m).natAbs + (e - 2 * j)) ↑m)) = if j + k = j then 1 else 0
  obtain _ | k := k
  --> hi : j + 0 < e / 2 + 1;  h : j ≤ j + 0
  --> ⊢ … • (√(radialNorm (j + 0) ((↑m).natAbs + (e - 2 * (j + 0)))))⁻¹ • (… * (fischer (lengthSq ^ 0 * solidHarmonic ((↑m).natAbs + (e - 2 * (j + 0))) ↑m)) …) = if j + 0 = j then 1 else 0
  · have := radialNorm_pos j (m + (e - 2 * j))
    --> this : 0 < radialNorm j (m + (e - 2 * j))
    simp [fischer_solidHarmonic, (oddFactorial_pos _).ne', field, this.le]
  --> hi : j + (k + 1) < e / 2 + 1;  h : j ≤ j + (k + 1)
  --> ⊢ … • (√(radialNorm (j + (k + 1)) ((↑m).natAbs + (e - 2 * (j + (k + 1))))))⁻¹ • (… * (fischer (lengthSq ^ (k + 1) * solidHarmonic ((↑m).natAbs + (e - 2 * (j + (k + 1)))) ↑m)) …) = if j + (k + 1) = j then 1 else 0
  · simp [pow_succ', mul_assoc, fischer_lengthSq_mul, (isHarmonic_solidHarmonic _ _).laplace_eq]

/-- The transposed matrix expands the cylindrical states in the spherical ones. -/
theorem cylindrical_eq_sum (m : ℤ) {e a : ℕ} (h : a < e / 2 + 1) :
    cylindrical m a (e - 2 * a) =
      ∑ n ∈ range (e / 2 + 1), bracket m.natAbs e n a • spherical m n (m.natAbs + (e - 2 * n)) := by
  rw [sum_congr rfl fun n hn => by rw [spherical_eq_sum m (mem_range.1 hn)],
    (isOrthogonal_bracket _ e).invert _ h]

/-- The helicities that belong to the angular momentum `l`. -/
def helicities (l : ℕ) : Finset ℤ := Icc (-l) l

@[simp, grind =] theorem mem_helicities : m ∈ helicities l ↔ m.natAbs ≤ l := by grind [helicities]

/-- The spherical states of degree `d` are complete: their kernel is `(x · y) ^ d / d!`. Here `f`
and `g` evaluate a polynomial at the complex points `x` and `y`. -/
theorem sum_spherical_mul (f g : Poly →ₐ[ℝ] ℂ) (d : ℕ) :
    ∑ n ∈ range (d / 2 + 1), ∑ m ∈ helicities (d - 2 * n),
        f (spherical m n (d - 2 * n)) * g (spherical m n (d - 2 * n)) =
      (d ! : ℝ)⁻¹ • (∑ i, f (X i) * g (X i)) ^ d := by
  -- At each helicity, change to the cylindrical basis.
  rw [sum_comm' (t' := helicities d) (s' := fun m => range ((d - m.natAbs) / 2 + 1)) (by grind)]
  --> ⊢ ∑ y ∈ helicities d, ∑ x ∈ range ((d - y.natAbs) / 2 + 1), f (spherical y x (d - 2 * x)) * g (spherical y x (d - 2 * x)) = …
  trans ∑ m ∈ helicities d, ∑ a ∈ range ((d - m.natAbs) / 2 + 1),
    f (cylindrical m a (d - m.natAbs - 2 * a)) * g (cylindrical m a (d - m.natAbs - 2 * a))
  --> ⊢ … = ∑ m ∈ helicities d, ∑ a ∈ range ((d - m.natAbs) / 2 + 1), f (cylindrical m a (d - m.natAbs - 2 * a)) * g (cylindrical m a (d - m.natAbs - 2 * a))
  · refine sum_congr rfl fun m hm =>
      (sum_congr rfl fun n hn => ?_).trans ((isOrthogonal_bracket m.natAbs _).sum_mul _ _)
    --> m : ℤ;  hm : m ∈ helicities d;  n : ℕ;  hn : n ∈ range ((d - m.natAbs) / 2 + 1)
    --> ⊢ f (spherical m n (d - 2 * n)) * g (spherical m n (d - 2 * n)) = (∑ j ∈ range ((d - m.natAbs) / 2 + 1), bracket m.natAbs (d - m.natAbs) n j • f (cylindrical m j (d - m.natAbs - 2 * j))) * ∑ j ∈ range ((d - m.natAbs) / 2 + 1), bracket m.natAbs (d - m.natAbs) n j • g (cylindrical m j (d - m.natAbs - 2 * j))
    rw [show d - 2 * n = m.natAbs + (d - m.natAbs - 2 * n) by grind,
      spherical_eq_sum m (mem_range.1 hn)]
    --> ⊢ f (∑ a ∈ range ((d - m.natAbs) / 2 + 1), bracket m.natAbs (d - m.natAbs) n a • cylindrical m a (d - m.natAbs - 2 * a)) * g (∑ a ∈ range ((d - m.natAbs) / 2 + 1), bracket m.natAbs (d - m.natAbs) n a • cylindrical m a (d - m.natAbs - 2 * a)) = …
    simp only [map_sum, map_smul]
  -- For monomials, the claim is the multinomial theorem.
  --> ⊢ ∑ m ∈ helicities d, ∑ a ∈ range ((d - m.natAbs) / 2 + 1), f (cylindrical m a (d - m.natAbs - 2 * a)) * g (cylindrical m a (d - m.natAbs - 2 * a)) = …
  simp only [Fin.sum_univ_three, inv_factorial_smul_add_pow, sum_mul, sum_sigma']
  --> ⊢ ∑ x ∈ (helicities d).sigma fun a => range ((d - a.natAbs) / 2 + 1), f (cylindrical x.fst x.snd (d - x.fst.natAbs - 2 * x.snd)) * g (cylindrical x.fst x.snd (d - x.fst.natAbs - 2 * x.snd)) = ∑ x ∈ (range (d + 1)).sigma fun a => range (a + 1), (↑x.snd !)⁻¹ • (f (X 0) * g (X 0)) ^ x.snd * (↑(x.fst - x.snd)!)⁻¹ • (f (X 1) * g (X 1)) ^ (x.fst - x.snd) * (↑(d - x.fst)!)⁻¹ • (f (X 2) * g (X 2)) ^ (d - x.fst)
  refine sum_nbij' (fun x => ⟨x.1.natAbs + 2 * x.2, x.1.toNat + x.2⟩)
    (fun x => ⟨2 * x.2 - x.1, min x.2 (x.1 - x.2)⟩) ?_ ?_ ?_ ?_ fun ⟨m, a⟩ _ => ?_
  --> ⊢ ∀ a ∈ …, ⟨a.fst.natAbs + 2 * a.snd, a.fst.toNat + a.snd⟩ ∈ …
  iterate 4
    rintro ⟨i, j⟩
    simp only [mem_sigma, mem_helicities, mem_range, Sigma.mk.injEq, heq_eq_eq]
    omega
  --> x✝¹ : (_ : ℤ) × ℕ;  m : ℤ;  a : ℕ
  --> x✝ : ⟨m, a⟩ ∈ (helicities d).sigma fun a => range ((d - a.natAbs) / 2 + 1)  ⊢ (long)
  simp only [cylindrical, map_mul, map_numberState, ← numberState_mul_numberState, Nat.sub_sub,
    show m.natAbs + 2 * a - (m.toNat + a) = (-m).toNat + a by omega]
  ring

end Jellium.Oscillator

end

end Jellium.Math.Oscillator.Harmonic

section Jellium.Math.Oscillator.Laguerre

/-!
# Laguerre polynomials

Smoothing `‖x‖ ^ (2 n) Y x` with a Gaussian of variance `v` gives
`monicLaguerre l v n (‖x‖ ^ 2) * Y x`, if `Y` is a solid harmonic of degree `l`. The Laguerre
polynomials are the case `v = -1`. Variances add (`monicLaguerre_add`), so `v = 1` converts powers
back into Laguerre polynomials.

We prove their identities by the umbral calculus: one linear map takes `(X + v) ^ n` to a multiple
of `monicLaguerre l v n s`, so they reduce to identities between powers. At the end we define the
radial functions of the oscillator, in units in which the density of its ground state is the
standard Gaussian.
-/

open Finset Real Polynomial
open scoped Nat Shortcuts

noncomputable section

namespace Jellium.Oscillator

/-- The polynomial of degree `n` with the coefficients `c`. -/
def polynomial (n : ℕ) (c : ℕ → ℝ) (s : ℝ) : ℝ := ∑ k ∈ range (n + 1), c k * s ^ k

/-- The coefficient of `s ^ k` in `monicLaguerre l v n s`. -/
def monicLaguerreCoeff (l : ℕ) (v : ℝ) (n k : ℕ) : ℝ :=
  n.choose k * v ^ (n - k) * oddFactorial (l + n) / oddFactorial (l + k)

/-- The monic Laguerre polynomial with the parameter `l + 1 / 2`, in the variable `-s / (2 v)`. -/
def monicLaguerre (l : ℕ) (v : ℝ) (n : ℕ) : ℝ → ℝ := polynomial n (monicLaguerreCoeff l v n)

variable (l n : ℕ) (v w s : ℝ)

theorem monicLaguerreCoeff_eq_zero {n k : ℕ} (h : n < k) : monicLaguerreCoeff l v n k = 0 := by
  simp [monicLaguerreCoeff, Nat.choose_eq_zero_of_lt h]

@[simp] theorem monicLaguerreCoeff_self : monicLaguerreCoeff l v n n = 1 := by
  simp [monicLaguerreCoeff, (oddFactorial_pos _).ne']

@[simp] theorem monicLaguerre_zero : monicLaguerre l v 0 s = 1 := by
  simp [monicLaguerre, polynomial]

@[simp] theorem monicLaguerre_variance_zero : monicLaguerre l 0 n s = s ^ n := by
  rw [monicLaguerre, polynomial, sum_range_succ,
    sum_eq_zero fun k hk => by simp [monicLaguerreCoeff, show n - k ≠ 0 by grind]]
  --> ⊢ 0 + monicLaguerreCoeff l 0 n n * s ^ n = s ^ n
  simp

theorem monicLaguerre_at_zero :
    monicLaguerre l v n 0 = v ^ n * oddFactorial (l + n) / oddFactorial l := by
  simp [monicLaguerre, polynomial, zero_pow_eq, monicLaguerreCoeff]

/-- `monicLaguerre` is homogeneous in the variance and the squared length. -/
theorem monicLaguerre_mul (c : ℝ) :
    monicLaguerre l (c * v) n (c * s) = c ^ n * monicLaguerre l v n s := by
  rw [monicLaguerre, monicLaguerre, polynomial, polynomial, mul_sum]
  --> ⊢ ∑ k ∈ range (n + 1), monicLaguerreCoeff l (c * v) n k * (c * s) ^ k = ∑ i ∈ range (n + 1), c ^ n * (monicLaguerreCoeff l v n i * s ^ i)
  refine sum_congr rfl fun k hk => ?_
  --> k : ℕ;  hk : k ∈ range (n + 1)
  --> ⊢ monicLaguerreCoeff l (c * v) n k * (c * s) ^ k = c ^ n * (monicLaguerreCoeff l v n k * s ^ k)
  rw [← pow_sub_mul_pow c (mem_range_succ_iff.1 hk), monicLaguerreCoeff, monicLaguerreCoeff]
  --> ⊢ ↑(n.choose k) * (c * v) ^ (n - k) * oddFactorial (l + n) / oddFactorial (l + k) * (c * s) ^ k = c ^ (n - k) * c ^ k * (↑(n.choose k) * v ^ (n - k) * oddFactorial (l + n) / oddFactorial (l + k) * s ^ k)
  ring

/-- The umbral substitution that turns the binomial theorem into `monicLaguerre`. -/
def umbra : ℝ[X] →ₗ[ℝ] ℝ := lsum fun k => .toSpanSingleton ℝ ℝ (s ^ k / oddFactorial (l + k))

theorem umbra_X_pow : umbra l s (X ^ n) = s ^ n / oddFactorial (l + n) := by
  simp [umbra, X_pow_eq_monomial]

theorem umbra_add_pow (p : ℝ[X]) :
    oddFactorial (l + n) * umbra l s ((p + C v) ^ n) =
      ∑ k ∈ range (n + 1),
        monicLaguerreCoeff l v n k * (oddFactorial (l + k) * umbra l s (p ^ k)) := by
  rw [show p + C v = (1 : ℝ) • p + v • 1 by simp [smul_eq_C_mul], ← binaryForm_binomial, binaryForm,
    map_sum, mul_sum]
  --> ⊢ ∑ i ∈ range (n + 1), oddFactorial (l + n) * (umbra l s) (binomial 1 v n i • (p ^ i * 1 ^ (n - i))) = …
  exact sum_congr rfl fun k _ => by
    --> k : ℕ;  x✝ : k ∈ range (n + 1)
    --> ⊢ oddFactorial (l + n) * (umbra l s) (binomial 1 v n k • (p ^ k * 1 ^ (n - k))) = …
    have := oddFactorial_pos (l + k)
    --> this : 0 < oddFactorial (l + k)
    simp [monicLaguerreCoeff, binomial, field]

theorem monicLaguerre_eq_umbra :
    monicLaguerre l v n s = oddFactorial (l + n) * umbra l s ((X + C v) ^ n) := by
  simp only [umbra_add_pow, umbra_X_pow, mul_div_cancel₀ _ (oddFactorial_pos _).ne', monicLaguerre,
    polynomial]

/-- Smoothing twice adds the variances. -/
theorem monicLaguerre_add :
    monicLaguerre l (v + w) n s =
      ∑ k ∈ range (n + 1), monicLaguerreCoeff l w n k * monicLaguerre l v k s := by
  simp only [monicLaguerre_eq_umbra, ← umbra_add_pow, C_add, add_assoc]

/-- The three-term recurrence of the Laguerre polynomials. -/
theorem monicLaguerre_succ :
    monicLaguerre l v (n + 1) s = (s + v * (4 * n + 2 * l + 3)) * monicLaguerre l v n s -
      v ^ 2 * (2 * n * (2 * n + 2 * l + 1)) * monicLaguerre l v (n - 1) s := by
  -- Under the substitution, multiplication by `s` comes from a differential operator.
  have shift (p : ℝ[X]) : s * umbra l s p =
      umbra l s ((2 : ℝ) • (X ^ 2 * derivative p) + (2 * l + 3 : ℝ) • (X * p)) := by
    induction p using Polynomial.induction_on' with
    --> q : ℝ[X];  hp : s * (umbra l s) p = (umbra l s) (2 • (X ^ 2 * derivative p) + (2 * ↑l + 3) • (X * p))
    --> hq : s * (umbra l s) q = (umbra l s) (2 • (X ^ 2 * derivative q) + (2 * ↑l + 3) • (X * q))
    --> ⊢ s * (umbra l s) (p + q) = (umbra l s) (2 • (X ^ 2 * derivative (p + q)) + (2 * ↑l + 3) • (X * (p + q)))
    | add p q hp hq => simp only [map_add, mul_add, smul_add, hp, hq, add_add_add_comm]
    | monomial k a =>
      --> k : ℕ;  a : ℝ
      --> ⊢ s * (umbra l s) ((monomial k) a) = (umbra l s) (2 • (X ^ 2 * derivative ((monomial k) a)) + (2 * ↑l + 3) • (X * (monomial k) a))
      trans umbra l s ((a * (2 * (l + k) + 3)) • X ^ (k + 1))
      --> ⊢ s * (umbra l s) ((monomial k) a) = (umbra l s) ((a * (2 * (↑l + ↑k) + 3)) • X ^ (k + 1))
      · simp [← smul_X_eq_monomial, umbra_X_pow, ← add_assoc, oddFactorial_succ, pow_succ s, field]
      --> ⊢ (umbra l s) ((a * (2 * (↑l + ↑k) + 3)) • X ^ (k + 1)) = …
      rw [← smul_X_eq_monomial, map_smul derivative, derivative_X_pow, ← smul_eq_C_mul]
      --> ⊢ … = (umbra l s) (2 • (X ^ 2 * a • ↑k • X ^ (k - 1)) + (2 * ↑l + 3) • (X * a • X ^ k))
      cases k <;> exact congrArg _ (by push_cast; algebra)
  rw [add_mul, monicLaguerre_eq_umbra l n, mul_left_comm s, shift, derivative_X_add_C_pow]
  --> ⊢ monicLaguerre l v (n + 1) s = oddFactorial (l + n) * (umbra l s) (2 • (X ^ 2 * (C ↑n * (X + C v) ^ (n - 1))) + (2 * ↑l + 3) • (X * (X + C v) ^ n)) + v * (4 * ↑n + 2 * ↑l + 3) * (oddFactorial (l + n) * (umbra l s) ((X + C v) ^ n)) - …
  simp only [monicLaguerre_eq_umbra, ← smul_eq_mul _ (umbra l s _), ← map_smul, ← map_add,
    ← map_sub]
  --> ⊢ (umbra l s) (oddFactorial (l + (n + 1)) • (X + C v) ^ (n + 1)) = (umbra l s) (oddFactorial (l + n) • … + (v * (4 * ↑n + 2 * ↑l + 3)) • oddFactorial (l + n) • (X + C v) ^ n - (v ^ 2 * (2 * ↑n * (2 * ↑n + 2 * ↑l + 1))) • oddFactorial (l + (n - 1)) • (X + C v) ^ (n - 1))
  refine congrArg _ (Polynomial.funext fun x => ?_)
  --> x : ℝ  ⊢ eval x … = eval x …
  cases n <;> simp [← add_assoc, oddFactorial_succ] <;> ring

/-! ### Radial functions -/

/-- The ground state of the oscillator, as a function of `s = ‖x‖ ^ 2`. -/
def gauss : ℝ := exp (-s / 4) / √(√(2 * π) ^ 3)

theorem gauss_pos : 0 < gauss s := by unfold gauss; /-> ⊢ 0 < rexp (-s / 4) / √(√(2 * π) ^ 3) -/ positivity

theorem gauss_mul_gauss : gauss s * gauss w = exp (-(s + w) / 4) / √(2 * π) ^ 3 := by
  rw [gauss, gauss, div_mul_div_comm, mul_self_sqrt (by positivity), ← exp_add, neg_add, add_div]

/-- The coefficient of `s ^ k` in the normalised Laguerre polynomial. -/
def laguerre (n l k : ℕ) : ℝ := monicLaguerreCoeff l (-1) n k / √(radialNorm n l)

/-- The factor of the solid harmonic in the state with `n` radial nodes and the angular momentum
`l`, as a function of the squared length. -/
def profile (n l : ℕ) (s : ℝ) : ℝ := polynomial n (laguerre n l) s * gauss s

theorem profile_eq : profile n l s = monicLaguerre l (-1) n s / √(radialNorm n l) * gauss s := by
  simp only [profile, monicLaguerre, polynomial, laguerre, sum_div, div_mul_eq_mul_div _ _ (s ^ _)]

@[simp] theorem profile_zero_zero : profile 0 0 s = gauss s := by simp [profile_eq, radialNorm]

/-- The radial function of the oscillator. Its square has the integral 1 over all of space. -/
def radial (n l : ℕ) (r : ℝ) : ℝ := r ^ l * profile n l (r ^ 2)

end Jellium.Oscillator

end

end Jellium.Math.Oscillator.Laguerre

section Jellium.Math.Oscillator.Gaussian

/-!
# Gaussian integrals of polynomials

Everything follows from integration by parts, in the form of Stein's identity (`IsStein`). The mean
may be complex, so that one formula (`integral_value_mul`) gives the moments, convolutions and
Fourier transforms of the states of the oscillator.
-/

open Finset MvPolynomial MeasureTheory Complex
open scoped Real RealInnerProductSpace ComplexConjugate Shortcuts

noncomputable section

namespace Jellium

theorem Decays.temperate_mul {V : Type*} [NormedAddCommGroup V] [NormedSpace ℝ V]
    [MeasurableSpace V] [BorelSpace V] {f g : V → ℝ} (hf : Decays f)
    (hg : g.HasTemperateGrowth := by fun_prop) : Decays fun x => g x * f x :=
  have ⟨_, _, h⟩ := hg.2 0
  hf.poly_mul (by simpa using h) hg.1.continuous.measurable

namespace Oscillator

variable {p q : Poly} {l l' n : ℕ}

/-! ### Polynomials as functions on space -/

/-- Complex conjugation swaps the first two helicity components. -/
def dual : Fin 3 → Fin 3 := ![1, 0, 2]

/-- The helicity components of a vector. -/
def components : Fin 3 → Space →L[ℝ] ℂ :=
  let x (i : Fin 3) : Space →L[ℝ] ℂ := ofRealCLM.comp (EuclideanSpace.proj i)
  ![(√2 : ℂ)⁻¹ • (x 0 + I • x 1), (√2 : ℂ)⁻¹ • (x 0 - I • x 1), x 2]

theorem conj_components (i : Fin 3) (x : Space) :
    conj (components i x) = components (dual i) x := by
  fin_cases i <;> simp [components, dual, sub_eq_add_neg]

/-- The inner product in helicity components. -/
theorem sum_components (x y : Space) : ∑ i, components i x * components (dual i) y = ⟪x, y⟫ := by
  have h : (√2 : ℂ) ^ 2 = 2 := mod_cast Real.sq_sqrt zero_le_two
  simp [components, dual, Fin.sum_univ_three, inner, field, h]
  --> ⊢ (↑(x.ofLp 0) + I * ↑(x.ofLp 1)) * (↑(y.ofLp 0) - I * ↑(y.ofLp 1)) + (↑(x.ofLp 0) - I * ↑(x.ofLp 1)) * (↑(y.ofLp 0) + I * ↑(y.ofLp 1)) + 2 * ↑(x.ofLp 2) * ↑(y.ofLp 2) = 2 * (↑(x.ofLp 0) * ↑(y.ofLp 0) + ↑(x.ofLp 1) * ↑(y.ofLp 1) + ↑(x.ofLp 2) * ↑(y.ofLp 2))
  linear_combination (-2 * x 1 * y 1 : ℂ) * I_sq

/-- The value of a polynomial at a point. -/
def value (x : Space) : Poly →ₐ[ℝ] ℂ := aeval (components · x)

@[simp] theorem value_X (x : Space) (i : Fin 3) : value x (X i) = components i x := aeval_X ..

/-- The squared length in helicity components. -/
@[simp] theorem value_lengthSq (x : Space) : value x lengthSq = (‖x‖ ^ 2 : ℝ) := by
  rw [← real_inner_self_eq_norm_sq, ← sum_components]
  --> ⊢ (value x) lengthSq = ∑ i, (components i) x * (components (dual i)) x
  simp [lengthSq, Fin.sum_univ_three, dual]
  --> ⊢ 2 * ((components 0) x * (components 1) x) = (components 0) x * (components 1) x + (components 1) x * (components 0) x
  ring

theorem conj_value (x : Space) (p : Poly) : conj (value x p) = value x (rename dual p) := by
  induction p using MvPolynomial.induction_on <;> simp [conj_components, *]

theorem aeval_mul_of_isHomogeneous (hp : p.IsHomogeneous l) (c : ℂ) (μ : Fin 3 → ℂ) :
    aeval (c * μ ·) p = c ^ l * aeval μ p := by
  induction hp using IsWeightedHomogeneous.induction_on with
  --> ⊢ (aeval fun x => c * μ x) 0 = c ^ l * (aeval μ) 0
  | zero => simp
  --> p q : MvPolynomial (Fin 3) ℝ;  hp✝ : IsWeightedHomogeneous 1 p l;  hq✝ : IsWeightedHomogeneous 1 q l
  --> hp : (aeval fun x => c * μ x) p = c ^ l * (aeval μ) p
  --> hq : (aeval fun x => c * μ x) q = c ^ l * (aeval μ) q
  --> ⊢ (aeval fun x => c * μ x) (p + q) = c ^ l * (aeval μ) (p + q)
  | add p q _ _ hp hq => simp only [map_add, hp, hq, mul_add]
  | monomial a r ha =>
    --> a : Fin 3 →₀ ℕ;  r : ℝ;  ha : (Finsupp.weight 1) a = l
    --> ⊢ (aeval fun x => c * μ x) ((monomial a) r) = c ^ l * (aeval μ) ((monomial a) r)
    simp [← ha, aeval_monomial, Finsupp.weight_apply, Finsupp.sum_fintype, mul_pow,
      prod_pow_eq_pow_sum, mul_left_comm]

theorem value_smul (hp : p.IsHomogeneous l) (c : ℝ) (x : Space) :
    value (c • x) p = c ^ l • value x p := by
  simp [value, aeval_mul_of_isHomogeneous hp]

/-- Polynomials have temperate growth. -/
@[fun_prop] theorem hasTemperateGrowth_value (p : Poly) : (value · p).HasTemperateGrowth := by
  induction p using MvPolynomial.induction_on with
  --> a : ℝ  ⊢ Function.HasTemperateGrowth fun x => (value x) (C a)
  | C a => simp
  --> p q : MvPolynomial (Fin 3) ℝ;  hp : Function.HasTemperateGrowth fun x => (value x) p
  --> hq : Function.HasTemperateGrowth fun x => (value x) q
  --> ⊢ Function.HasTemperateGrowth fun x => (value x) (p + q)
  | add p q hp hq => simpa using hp.fun_add hq
  --> p : MvPolynomial (Fin 3) ℝ;  i : Fin 3;  hp : Function.HasTemperateGrowth fun x => (value x) p
  --> ⊢ Function.HasTemperateGrowth fun x => (value x) (p * X i)
  | mul_X p i hp => simpa using hp.fun_mul (components i).hasTemperateGrowth

@[fun_prop] theorem continuous_value (p : Poly) : Continuous (value · p) :=
  (hasTemperateGrowth_value p).1.continuous

/-- The chain rule: the formal derivatives of a polynomial give the slope of its values. -/
theorem hasLineDerivAt_value (p : Poly) (x e : Space) :
    HasLineDerivAt ℝ (value · p) (∑ i, components i e * value x (pderiv i p)) x e := by
  unfold HasLineDerivAt
  --> ⊢ HasDerivAt (fun t => (fun x => (value x) p) (x + t • e)) (∑ i, (components i) e * (value x) ((pderiv i) p)) 0
  induction p using MvPolynomial.induction_on with
  --> a : ℝ
  --> ⊢ HasDerivAt (fun t => (fun x => (value x) (C a)) (x + t • e)) (∑ i, (components i) e * (value x) ((pderiv i) (C a))) 0
  | C a => simpa using hasDerivAt_const ..
  --> p q : MvPolynomial (Fin 3) ℝ
  --> hp : HasDerivAt (fun t => (fun x => (value x) p) (x + t • e)) (∑ i, (components i) e * (value x) ((pderiv i) p)) 0
  --> hq : HasDerivAt (fun t => (fun x => (value x) q) (x + t • e)) (∑ i, (components i) e * (value x) ((pderiv i) q)) 0
  --> ⊢ HasDerivAt (fun t => (fun x => (value x) (p + q)) (x + t • e)) (∑ i, (components i) e * (value x) ((pderiv i) (p + q))) 0
  | add p q hp hq => simpa [mul_add, sum_add_distrib] using hp.fun_add hq
  | mul_X p i hp =>
    --> p : MvPolynomial (Fin 3) ℝ;  i : Fin 3
    --> hp : HasDerivAt (fun t => (fun x => (value x) p) (x + t • e)) (∑ i, (components i) e * (value x) ((pderiv i) p)) 0
    --> ⊢ HasDerivAt (fun t => (fun x => (value x) (p * X i)) (x + t • e)) (∑ i_1, (components i_1) e * (value x) ((pderiv i_1) (p * X i))) 0
    simp only [map_mul, value_X]
    --> ⊢ HasDerivAt (fun t => (value (x + t • e)) p * (components i) (x + t • e)) … 0
    refine (hp.fun_mul ((components i).hasFDerivAt.hasLineDerivAt e)).congr_deriv ?_
    --> ⊢ (∑ i, (components i) e * (value x) ((pderiv i) p)) * (components i) (x + 0 • e) + (fun x => (value x) p) (x + 0 • e) * (components i) e = ∑ i_1, …
    fin_cases i <;> simp [Fin.sum_univ_three] <;> ring

/-! ### Consequences of Stein's identity -/

/-- The functional `T` obeys Stein's identity, as does the integral against a Gaussian with the mean
`μ` and the variance `v`. It is the recursive form of Wick's theorem. -/
def IsStein (T : Poly →ₗ[ℝ] ℂ) (μ : Fin 3 → ℂ) (v : ℝ) : Prop :=
  ∀ i p, T (X i * p) = μ i * T p + v * T (pderiv (dual i) p)

theorem eq_C_of_isHomogeneous (h : p.IsHomogeneous 0) : ∃ c : ℝ, p = c • 1 :=
  ⟨_, (totalDegree_eq_zero_iff_eq_C.1 (Nat.le_zero.1 h.totalDegree_le)).trans C_eq_smul_one⟩

namespace IsStein

variable {T : Poly →ₗ[ℝ] ℂ} {μ : Fin 3 → ℂ} {v s : ℝ}

/-- By Euler's identity, the mean of a homogeneous polynomial follows from those of its
derivatives. -/
theorem euler (h : IsStein T μ v) (hp : p.IsHomogeneous n) :
    n * T p = ∑ i, μ i * T (pderiv i p) + v * T (laplace p) := by
  rw [← nsmul_eq_mul, ← map_nsmul, ← hp.sum_X_mul_pderiv]
  --> ⊢ T (∑ i, X i * (pderiv i) p) = ∑ i, μ i * T ((pderiv i) p) + ↑v * T (laplace p)
  simp [h _ _, Fin.sum_univ_three, dual, laplace_apply, pderiv_comm 0 1]
  --> ⊢ μ 0 * T ((pderiv 0) p) + ↑v * T ((pderiv 1) ((pderiv 0) p)) + (μ 1 * T ((pderiv 1) p) + ↑v * T ((pderiv 1) ((pderiv 0) p))) + (μ 2 * T ((pderiv 2) p) + ↑v * T ((pderiv 2) ((pderiv 2) p))) = μ 0 * T ((pderiv 0) p) + μ 1 * T ((pderiv 1) p) + μ 2 * T ((pderiv 2) p) + ↑v * (2 * T ((pderiv 1) ((pderiv 0) p)) + T ((pderiv 2) ((pderiv 2) p)))
  ring

/-- The mean value property: the Gaussian mean of a harmonic polynomial is its value at the
centre. -/
theorem harmonic (h : IsStein T μ v) (hp : IsHarmonic p l) : T p = aeval μ p * T 1 := by
  induction l generalizing p with
  --> hp : IsHarmonic p 0
  | zero => obtain ⟨c, rfl⟩ := eq_C_of_isHomogeneous hp.isHomogeneous; /-> c : ℝ;  hp : IsHarmonic (c • 1) 0  ⊢ T (c • 1) = (aeval μ) (c • 1) * T 1 -/ simp
  | succ l ih =>
    --> ih : ∀ {p : Poly}, IsHarmonic p l → T p = (aeval μ) p * T 1;  hp : IsHarmonic p (l + 1)
    refine mul_left_cancel₀ (Nat.cast_ne_zero.2 l.succ_ne_zero) ?_
    --> ⊢ ↑l.succ * T p = ↑l.succ * ((aeval μ) p * T 1)
    rw [h.euler hp.isHomogeneous, ← mul_assoc, ← nsmul_eq_mul, ← map_nsmul,
      ← hp.isHomogeneous.sum_X_mul_pderiv]
    --> ⊢ ∑ i, μ i * T ((pderiv i) p) + ↑v * T (laplace p) = (aeval μ) (∑ i, X i * (pderiv i) p) * T 1
    simp [hp.laplace_eq, ih (hp.pderiv _), sum_mul, mul_assoc]

/-- A factor `‖x‖ ^ (2 n)` multiplies the Gaussian mean of a harmonic polynomial by a Laguerre
polynomial in the squared length of the Gaussian's centre. -/
theorem lengthSq_pow_mul (h : IsStein T μ v) (hp : IsHarmonic p l) (hs : aeval μ lengthSq = s)
    (n : ℕ) : T (lengthSq ^ n * p) = monicLaguerre l v n s * T p := by
  -- Two integrations by parts give the same recurrence as that of `monicLaguerre`.
  have step {q : Poly} {d : ℕ} (hq : q.IsHomogeneous d) :
      T (lengthSq * q) = (s + v * (2 * d + 3)) * T q - v ^ 2 * T (laplace q) := by
    have := h.euler hq
    --> this : ↑d * T q = ∑ i, μ i * T ((pderiv i) q) + ↑v * T (laplace q)
    simp [← hs, lengthSq, add_mul, mul_assoc, h _ _, Fin.sum_univ_three, dual, laplace_apply,
      pderiv_comm 0 1] at this ⊢
    --> this : ↑d * T q = μ 0 * T ((pderiv 0) q) + μ 1 * T ((pderiv 1) q) + μ 2 * T ((pderiv 2) q) + ↑v * (2 * T ((pderiv 1) ((pderiv 0) q)) + T ((pderiv 2) ((pderiv 2) q)))
    --> ⊢ 2 * (μ 0 * (μ 1 * T q + ↑v * T ((pderiv 0) q))) + 2 * (↑v * (μ 1 * T ((pderiv 1) q) + ↑v * T ((pderiv 1) ((pderiv 0) q)) + T q)) + (μ 2 * (μ 2 * T q + ↑v * T ((pderiv 2) q)) + ↑v * (μ 2 * T ((pderiv 2) q) + ↑v * T ((pderiv 2) ((pderiv 2) q)) + T q)) = 2 * (μ 0 * (μ 1 * T q)) + μ 2 * (μ 2 * T q) + ↑v * (2 * (↑d * T q) + 3 * T q) - ↑v ^ 2 * (2 * T ((pderiv 1) ((pderiv 0) q)) + T ((pderiv 2) ((pderiv 2) q)))
    linear_combination -2 * v * this
  induction n using Nat.case_strong_induction_on with
  --> ⊢ T (lengthSq ^ 0 * p) = ↑(monicLaguerre l v 0 s) * T p
  | hz => simp
  | hi n ih =>
    --> ih : ∀ m ≤ n, T (lengthSq ^ m * p) = ↑(monicLaguerre l v m s) * T p
    --> ⊢ T (lengthSq ^ (n + 1) * p) = ↑(monicLaguerre l v (n + 1) s) * T p
    rw [pow_succ', mul_assoc, step ((isHomogeneous_lengthSq.pow n).mul hp.isHomogeneous),
      hp.laplace_pow_mul, map_smul, ih n le_rfl, ih _ (n.sub_le 1), monicLaguerre_succ]
    --> ⊢ (↑s + ↑v * (2 * ↑(2 * n + l) + 3)) * (↑(monicLaguerre l v n s) * T p) - ↑v ^ 2 * (2 * ↑n * (2 * ↑n + 2 * ↑l + 1)) • (↑(monicLaguerre l v (n - 1) s) * T p) = ↑((s + v * (4 * ↑n + 2 * ↑l + 3)) * monicLaguerre l v n s - v ^ 2 * (2 * ↑n * (2 * ↑n + 2 * ↑l + 1)) * monicLaguerre l v (n - 1) s) * T p
    push_cast [real_smul]
    --> ⊢ (↑s + ↑v * (2 * (2 * ↑n + ↑l) + 3)) * (↑(monicLaguerre l v n s) * T p) - ↑v ^ 2 * (2 * ↑n * (2 * ↑n + 2 * ↑l + 1) * …) = ((↑s + ↑v * (4 * ↑n + 2 * ↑l + 3)) * ↑(monicLaguerre l v n s) - ↑v ^ 2 * (2 * ↑n * (2 * ↑n + 2 * ↑l + 1)) * ↑(monicLaguerre l v (n - 1) s)) * T p
    ring

/-- For harmonic polynomials, the Gaussian inner product is Fischer's. -/
theorem eq_fischer (h : IsStein T 0 1) (hp : IsHarmonic p l) (hq : IsHarmonic q l') :
    T (rename dual p * q) = fischer p q * T 1 := by
  induction l generalizing p q l' with
  | zero =>
    --> hp : IsHarmonic p 0
    obtain ⟨c, rfl⟩ := eq_C_of_isHomogeneous hp.isHomogeneous
    --> c : ℝ;  hp : IsHarmonic (c • 1) 0  ⊢ T ((rename dual) (c • 1) * q) = ↑((fischer (c • 1)) q) * T 1
    have : fischer 1 q = q.coeff 0 := by simpa using fischer_monomial 0 1 q
    simp [h.harmonic hq, this, constantCoeff_eq, mul_assoc]
  | succ l ih =>
    -- Take one variable out of `p`, and contract it with `q` or with the rest of `p`.
    --> ih : ∀ {p q : Poly} {l' : ℕ}, IsHarmonic p l → IsHarmonic q l' → T ((rename dual) p * q) = ↑((fischer p) q) * T 1
    --> hp : IsHarmonic p (l + 1)
    have term (i : Fin 3) : T (rename dual (X i * pderiv i p) * q) =
        fischer (X i * pderiv i p) q * T 1 +
          T (rename dual (pderiv (dual i) (pderiv i p)) * q) := by
      rw [map_mul (rename dual), rename_X, mul_assoc, h, pderiv_mul, pderiv_rename (by decide),
        show dual (dual i) = i by decide +revert, map_add, ih (hp.pderiv i) (hq.pderiv i)]
      --> ⊢ 0 (dual i) * T ((rename dual) ((pderiv i) p) * q) + ↑1 * (… + ↑((fischer ((pderiv i) p)) ((pderiv i) q)) * T 1) = ↑((fischer (X i * (pderiv i) p)) q) * T 1 + T ((rename dual) ((pderiv (dual i)) ((pderiv i) p)) * q)
      simp [fischer_X_mul, add_comm]
    -- The contractions within `p` add up to its Laplacian, which vanishes.
    have hlaplace : ∑ i, pderiv (dual i) (pderiv i p) = 0 := by
      simp [← hp.laplace_eq, laplace_apply, Fin.sum_univ_three, dual, pderiv_comm 0 1, two_smul]
    have := Fintype.sum_congr _ _ term
    --> this : ∑ a, T ((rename dual) (X a * (pderiv a) p) * q) = ∑ a, (↑((fischer (X a * (pderiv a) p)) q) * T 1 + T ((rename dual) ((pderiv (dual a)) ((pderiv a) p)) * q))
    simp only [sum_add_distrib, ← map_sum, ← sum_mul, ← ofReal_sum, ← LinearMap.sum_apply,
      hp.isHomogeneous.sum_X_mul_pderiv, hlaplace, map_nsmul, smul_mul_assoc] at this
    --> this : (l + 1) • T ((rename dual) p * q) = ↑(((l + 1) • fischer p) q) * T 1 + T ((rename dual) 0 * q)
    simpa [mul_assoc, Nat.cast_add_one_ne_zero] using this

end IsStein

/-! ### Gaussian integrals obey it -/

/-- A Gaussian of variance `v`, times an exponential or a plane wave. -/
def tilted (v : ℝ) (z : ℂ) (y x : Space) : ℂ := cexp ((-‖x‖ ^ 2 / (2 * v) : ℝ) + z * ⟪y, x⟫)

variable {v : ℝ} (hv : 0 < v) (z : ℂ) (y : Space)
include hv

/-- A Gaussian has moments of all orders. -/
theorem integrable_value_mul (p : Poly) : Integrable fun x => value x p * tilted v z y x := by
  obtain ⟨k, C, hC⟩ := (hasTemperateGrowth_value p).2 0
  --> k : ℕ;  C : ℝ;  hC : ∀ (x : Space), ‖iteratedFDeriv ℝ 0 (fun x => (value x) p) x‖ ≤ C * (1 + ‖x‖) ^ k
  obtain ⟨D, hD⟩ := ((Decays.gaussian (c := 1 / (4 * v)) (by positivity)).poly_mul
    (g := fun x => ‖value x p‖) (by simpa using hC)).bounded
  --> D : ℝ;  hD : ∀ (x : Space), |‖(value x) p‖ * rexp (-(1 / (4 * v)) * ‖x‖ ^ 2)| ≤ D
  convert (GaussianFourier.integrable_cexp_neg_mul_sq_norm_add (b := (1 / (4 * v) : ℝ))
    (by rw [ofReal_re]; positivity) z y).bdd_mul (c := D)
    (f := fun x => value x p * rexp (-(1 / (4 * v)) * ‖x‖ ^ 2))
    (Continuous.aestronglyMeasurable (by fun_prop))
    (.of_forall fun x => by simpa [-ofReal_exp] using hD x) using 2 with x
  --> x : Space
  --> ⊢ (value x) p * tilted v z y x = (value x) p * ↑(rexp (-(1 / (4 * v)) * ‖x‖ ^ 2)) * cexp (-↑(1 / (4 * v)) * ↑‖x‖ ^ 2 + z * ↑⟪y, x⟫)
  push_cast [tilted, mul_assoc, ← exp_add]
  --> ⊢ (value x) p * cexp (-↑‖x‖ ^ 2 / (2 * ↑v) + z * ↑⟪y, x⟫) = (value x) p * cexp (-(1 / (4 * ↑v)) * ↑‖x‖ ^ 2 + (-(1 / (4 * ↑v)) * ↑‖x‖ ^ 2 + z * ↑⟪y, x⟫))
  ring_nf

/-- The integral of a polynomial against `tilted v z y`. -/
def gaussianMean : Poly →ₗ[ℝ] ℂ where
  toFun p := ∫ x, value x p * tilted v z y x
  map_add' p q := by simp [add_mul, integral_add, integrable_value_mul hv]
  map_smul' c p := by simp [mul_assoc, integral_const_mul]

/-- The Gaussian integral with a linear term. -/
theorem gaussianMean_one :
    gaussianMean hv z y 1 = (√(2 * π * v) ^ 3 : ℝ) * cexp (v * z ^ 2 * ‖y‖ ^ 2 / 2) := by
  convert GaussianFourier.integral_cexp_neg_mul_sq_norm_add (b := (1 / (2 * v) : ℝ))
    (by rw [ofReal_re]; positivity) z y using 1
  --> ⊢ (gaussianMean hv z y) 1 = ∫ (v_1 : Space), cexp (-↑(1 / (2 * v)) * ↑‖v_1‖ ^ 2 + z * ↑⟪y, v_1⟫)
  · exact integral_congr_ae (.of_forall fun x => by simp [tilted]; /-> x : Space  ⊢ cexp (-↑‖x‖ ^ 2 / (2 * ↑v) + z * ↑⟪y, x⟫) = cexp (-((↑v)⁻¹ * 2⁻¹ * ↑‖x‖ ^ 2) + z * ↑⟪y, x⟫) -/ ring_nf)
  --> ⊢ … = (↑π / ↑(1 / (2 * v))) ^ (↑(Module.finrank ℝ Space) / 2) * cexp (z ^ 2 * ↑‖y‖ ^ 2 / (4 * ↑(1 / (2 * v))))
  rw [← Real.rpow_natCast, ← Real.rpow_div_two_eq_sqrt _ (by positivity),
    ofReal_cpow (by positivity)]
  --> ⊢ ↑(2 * π * v) ^ ↑(↑3 / 2) * cexp (↑v * z ^ 2 * ↑‖y‖ ^ 2 / 2) = …
  congr 2 <;> simp [field]
  --> ⊢ 4 = 2 ^ 2 ∨ (v = 0 ∨ z = 0) ∨ y = 0
  norm_num

/-- Gaussian integration by parts. -/
theorem isStein_gaussianMean : IsStein (gaussianMean hv z y) (v * z * components · y) v := by
  intro i p
  --> i : Fin 3;  p : Poly
  --> ⊢ (gaussianMean hv z y) (X i * p) = … i * (gaussianMean hv z y) p + ↑v * (gaussianMean hv z y) ((pderiv (dual i)) p)
  set T := gaussianMean hv z y
  --> ⊢ T (X i * p) = (fun x => ↑v * z * (components x) y) i * T p + ↑v * T ((pderiv (dual i)) p)
  have hv' : (v : ℂ) ≠ 0 := mod_cast hv.ne'
  have hint := integrable_value_mul hv z y
  -- The derivative of `p` times the Gaussian, in any direction `e`, has the integral `0`.
  --> hint : ∀ (p : Poly), Integrable (fun x => (value x) p * tilted v z y x) volume
  have parts (e : Space) : ∑ j, components j e *
      (T (pderiv j p) + z * components (dual j) y * T p - T (X (dual j) * p) / v) = 0 := by
    let f (q : Poly) (x : Space) := value x q * tilted v z y x
    let f' (j : Fin 3) (x : Space) := components j e *
      (f (pderiv j p) x + z * components (dual j) y * f p x - f (X (dual j) * p) x / v)
    have hf' (j) : Integrable (f' j) :=
      (((hint _).add ((hint _).const_mul _)).sub ((hint _).div_const _)).const_mul _
    have deriv (x : Space) : HasLineDerivAt ℝ (f p) (∑ j, f' j x) x e := by
      have line := ((hasDerivAt_id' (0 : ℝ)).smul_const e).const_add x
      --> line : HasDerivAt (fun x_1 => x + x_1 • e) (1 • e) 0
      refine ((hasLineDerivAt_value p x e).fun_mul
        ((line.norm_sq.fun_neg.div_const (2 * v)).ofReal_comp.fun_add
          (((hasDerivAt_const _ y).inner ℝ line).ofReal_comp.const_mul z)).cexp).congr_deriv ?_
      --> ⊢ (∑ i, (components i) e * (value x) ((pderiv i) p)) * cexp (↑(-‖x + 0 • e‖ ^ 2 / (2 * v)) + z * ↑⟪y, x + 0 • e⟫) + (fun x => (value x) p) (x + 0 • e) * (cexp (↑(-‖x + 0 • e‖ ^ 2 / (2 * v)) + z * ↑⟪y, x + 0 • e⟫) * (↑(-(2 * ⟪x + 0 • e, 1 • e⟫) / (2 * v)) + z * ↑(⟪y, 1 • e⟫ + ⟪0, x + 0 • e⟫))) = ∑ j, f' j x
      simp [f', f, tilted, real_inner_comm e, ← sum_components e, Fin.sum_univ_three]
      ring
    have := integral_bilinear_hasLineDerivAt_right_eq_neg_left_of_integrable (μ := volume)
      (B := .mul ℝ ℂ) (f := 1) (f' := 0) (by simp)
      (by simpa using integrable_finsetSum _ fun j _ => hf' j) (by simpa using hint p)
      (fun x _ => hasDerivAt_const (0 : ℝ) (1 : ℂ)) fun x _ => deriv x
    --> this : ∫ (x : Space), ((ContinuousLinearMap.mul ℝ ℂ) (1 x)) (∑ j, f' j x) = -∫ (x : Space), ((ContinuousLinearMap.mul ℝ ℂ) (0 x)) (f p x)
    simpa (disch := fun_prop) [integral_finsetSum _ fun j _ => hf' j, f', f, T, gaussianMean,
      integral_const_mul, integral_sub, integral_add, integral_div, -map_mul] using this
  -- The three components of `e` are independent, so each of their coefficients vanishes.
  have independent {a : Fin 3 → ℂ} (h : ∀ e, ∑ j, components j e * a j = 0) : ∀ j, a j = 0 := by
    have := fun k => h (.single k 1)
    --> this : ∀ (k : Fin 3), ∑ j, (components j) (EuclideanSpace.single k 1) * a j = 0
    simp [Fin.forall_fin_succ, Fin.sum_univ_three, components, field] at this ⊢
    --> this : a 0 + a 1 = 0 ∧ a 0 + -a 1 = 0 ∧ a 2 = 0  ⊢ a 0 = 0 ∧ a 1 = 0 ∧ a 2 = 0
    grind
  have := independent parts (dual i)
  --> this : T ((pderiv (dual i)) p) + z * (components (dual (dual i))) y * T p - T (X (dual (dual i)) * p) / ↑v = 0
  rw [show dual (dual i) = i by fin_cases i <;> rfl] at this
  --> this : T ((pderiv (dual i)) p) + z * (components i) y * T p - T (X i * p) / ↑v = 0
  linear_combination (norm := field) -v * this

/-- **The Laplace or Fourier transform** of a Gaussian times a harmonic polynomial times a power of
the length. The two cases are those of a real and an imaginary `z`. -/
theorem integral_value_mul {z : ℂ} {ζ : ℝ} (hz : z ^ 2 = ζ) (y : Space) (hp : IsHarmonic p l)
    (n : ℕ) : ∫ x, value x (lengthSq ^ n * p) * tilted v z y x =
      (√(2 * π * v) ^ 3 *
          rexp (v * ζ * ‖y‖ ^ 2 / 2) * monicLaguerre l v n (v ^ 2 * ζ * ‖y‖ ^ 2) : ℝ) *
        (v * z) ^ l * value y p := by
  have h := isStein_gaussianMean hv z y
  --> h : IsStein (gaussianMean hv z y) (fun x => ↑v * z * (components x) y) v
  refine (h.lengthSq_pow_mul hp (s := v ^ 2 * ζ * ‖y‖ ^ 2) ?_ n).trans ?_
  --> ⊢ (aeval fun x => ↑v * z * (components x) y) lengthSq = ↑(v ^ 2 * ζ * ‖y‖ ^ 2)
  · rw [aeval_mul_of_isHomogeneous isHomogeneous_lengthSq, ← value]
    --> ⊢ (↑v * z) ^ 2 * (value y) lengthSq = ↑(v ^ 2 * ζ * ‖y‖ ^ 2)
    simp [mul_pow, hz]
  --> ⊢ ↑(monicLaguerre l v n (v ^ 2 * ζ * ‖y‖ ^ 2)) * (gaussianMean hv z y) p = …
  · rw [h.harmonic hp, aeval_mul_of_isHomogeneous hp.isHomogeneous, gaussianMean_one, value, hz]
    --> ⊢ … * ((↑v * z) ^ l * (aeval fun x => (components x) y) p * (↑(√(2 * π * v) ^ 3) * cexp (↑v * ↑ζ * ↑‖y‖ ^ 2 / 2))) = … * (aeval fun x => (components x) y) p
    push_cast
    --> ⊢ … * (… * (↑√(2 * π * v) ^ 3 * cexp (↑v * ↑ζ * ↑‖y‖ ^ 2 / 2))) = ↑√(2 * π * v) ^ 3 * cexp (↑v * ↑ζ * ↑‖y‖ ^ 2 / 2) * ↑(monicLaguerre l v n (v ^ 2 * ζ * ‖y‖ ^ 2)) * (↑v * z) ^ l * (aeval fun x => (components x) y) p
    ring

end Oscillator

end Jellium

end

end Jellium.Math.Oscillator.Gaussian

section Jellium.Math.Oscillator.Orbital

/-!
# The orbitals of the three-dimensional oscillator

`orbital n l m` is a real solid harmonic times a Laguerre polynomial times `exp (-‖x‖ ^ 2 / 4)`.

Our harmonics have the mean square 1 on the unit sphere, so they lack the usual factor `1 / √(4 π)`.
Their azimuthal factor is Hartley's `cos (m φ) + sin (m φ)`, which is real, and needs no cases for
the sign of `m`. We never introduce angles: a mean over the sphere is read off from a Gaussian
integral over space.

## Main statements

* `average_harmonic_mul` and `integral_orbital_mul`: the harmonics and the orbitals are orthonormal.
* `integral_orbital_mul_cexp`: each orbital is its own Fourier transform.
-/

open Finset MvPolynomial MeasureTheory Complex
open scoped Real RealInnerProductSpace ComplexConjugate Shortcuts

noncomputable section

namespace Jellium.Oscillator

variable {l l' n n' : ℕ} {m m' : ℤ}

/-! ### Polar coordinates -/

/-- The uniform probability measure on the unit sphere. -/
def directions : Measure Space :=
  .map Subtype.val (((volume : Measure Space).toSphere .univ)⁻¹ • (volume : Measure Space).toSphere)

instance : IsProbabilityMeasure directions :=
  have : NeZero (volume : Measure Space).toSphere := ⟨Measure.toSphere_ne_zero _⟩
  (Measure.isProbabilityMeasure_map_iff measurable_subtype_coe.aemeasurable).2 inferInstance

theorem ae_directions : ∀ᵐ u ∂directions, ‖u‖ = 1 :=
  (MeasurableEmbedding.subtype_coe Metric.isClosed_sphere.measurableSet).ae_map_iff.2 (by simp)

theorem integrable_directions {E : Type*} [NormedAddCommGroup E] {f : Space → E}
    (hf : Continuous f := by fun_prop) : Integrable f directions := by
  rw [← Measure.restrict_eq_self_of_ae_mem (μ := directions) (s := Metric.sphere 0 1)
    (by simpa using ae_directions)]
  --> ⊢ Integrable f (directions.restrict (Metric.sphere 0 1))
  exact hf.continuousOn.integrableOn_compact (isCompact_sphere ..)

/-- The integral of a radial function times a homogeneous one. -/
theorem integral_radial_smul {E : Type*} [NormedAddCommGroup E] [NormedSpace ℝ E] {f : Space → E}
    {d : ℕ} (hf : ∀ (c : ℝ) x, f (c • x) = c ^ d • f x) (w : ℝ → ℝ) :
    ∫ x, w ‖x‖ • f x = (∫ x : Space, w ‖x‖ * ‖x‖ ^ d) • ∫ u, f u ∂directions := by
  have : NeZero (volume : Measure Space).toSphere := ⟨Measure.toSphere_ne_zero _⟩
  have h := (volume : Measure Space).measurePreserving_homeomorphUnitSphereProd.symm
    (homeomorphUnitSphereProd Space).toMeasurableEquiv
  --> h : MeasurePreserving (⇑(homeomorphUnitSphereProd Space).toMeasurableEquiv.symm) (volume.toSphere.prod (Measure.volumeIoiPow (Module.finrank ℝ Space - 1))) (Measure.comap Subtype.val volume)
  conv_lhs => rw [← restrict_compl_singleton (μ := volume) 0]
  --> ⊢ ∫ (x : Space) in {0}ᶜ, w ‖x‖ • f x = (∫ (x : Space), w ‖x‖ * ‖x‖ ^ d) • ∫ (u : Space), f u ∂directions
  conv_rhs => rw [← restrict_compl_singleton (μ := volume) 0]
  --> ⊢ ∫ (x : Space) in {0}ᶜ, w ‖x‖ • f x = (∫ (x : Space) in {0}ᶜ, w ‖x‖ * ‖x‖ ^ d) • ∫ (u : Space), f u ∂directions
  simp only [← integral_subtype_comap (measurableSet_singleton _).compl, ← h.integral_comp']
  rw [← integral_prod_swap, directions,
    (MeasurableEmbedding.subtype_coe Metric.isClosed_sphere.measurableSet).integral_map]
  have hr (r : Set.Ioi (0 : ℝ)) : |r.1| = r := abs_of_pos r.2
  simp [norm_smul, hf, hr, smul_smul, -Measure.toSphere_apply_univ,
    -Measure.toSphere_real_apply_univ,
    integral_prod_smul (fun r : Set.Ioi (0 : ℝ) => w r * r.1 ^ d)
      fun u : Metric.sphere (0 : Space) 1 => f u,
    integral_fun_snd fun r : Set.Ioi (0 : ℝ) => w r * r.1 ^ d, ← measureReal_def]
  --> ⊢ (∫ (x : ↑(Set.Ioi 0)), w ↑x * ↑x ^ d ∂Measure.volumeIoiPow 2) • ∫ (y : ↑(Metric.sphere 0 1)), f ↑y ∂volume.toSphere = ((volume.toSphere.real Set.univ * ∫ (x : ↑(Set.Ioi 0)), w ↑x * ↑x ^ d ∂Measure.volumeIoiPow 2) * (volume.toSphere.real Set.univ)⁻¹) • ∫ (x : { x // x ∈ Metric.sphere 0 1 }), f ↑x ∂volume.toSphere
  rw [mul_right_comm, mul_inv_cancel₀ measureReal_univ_ne_zero, one_mul]

/-- The moments of a Gaussian. -/
theorem integral_exp_mul_pow {v : ℝ} (hv : 0 < v) (n : ℕ) :
    ∫ x : Space, rexp (-‖x‖ ^ 2 / (2 * v)) * ‖x‖ ^ (2 * n) =
      √(2 * π * v) ^ 3 * v ^ n * oddFactorial n := by
  have := integral_value_mul hv (z := 0) (ζ := 0) (by simp) 0 isHarmonic_one n
  --> this : ∫ (x : Space), (value x) (lengthSq ^ n * 1) * tilted v 0 0 x = ↑(√(2 * π * v) ^ 3 * rexp (v * 0 * ‖0‖ ^ 2 / 2) * monicLaguerre 0 v n (v ^ 2 * 0 * ‖0‖ ^ 2)) * (↑v * 0) ^ 0 * (value 0) 1
  rw [← ofReal_inj, ← integral_complex_ofReal]
  --> ⊢ ∫ (x : Space), ↑(rexp (-‖x‖ ^ 2 / (2 * v)) * ‖x‖ ^ (2 * n)) = ↑(√(2 * π * v) ^ 3 * v ^ n * oddFactorial n)
  simpa [tilted, monicLaguerre_at_zero, pow_mul, mul_comm (cexp _), mul_assoc] using this

/-! ### Spherical harmonics -/

/-- Complex conjugation reverses the helicity. -/
theorem conj_value_solidHarmonic (x : Space) (l : ℕ) (m : ℤ) :
    conj (value x (solidHarmonic l m)) = value x (solidHarmonic l (-m)) := by
  induction l using solid_induction m.natAbs with
  --> h : l < m.natAbs
  | zero l h => rw [solidHarmonic_eq_zero h, solidHarmonic_eq_zero (by omega), map_zero, map_zero]
  | first =>
    --> ⊢ (starRingEnd ℂ) ((value x) (solidHarmonic m.natAbs m)) = (value x) (solidHarmonic m.natAbs (-m))
    rw [solidHarmonic_natAbs, ← m.natAbs_neg, solidHarmonic_natAbs]
    --> ⊢ (starRingEnd ℂ) ((value x) (√(oddFactorial (-m).natAbs / ↑(-m).natAbs.factorial) • helicityMonomial m 0 0)) = (value x) (√(oddFactorial (-m).natAbs / ↑(-m).natAbs.factorial) • helicityMonomial (-m) 0 0)
    simp [helicityMonomial, conj_components, dual, mul_comm]
  | step l _ h0 ih ih' =>
    --> a✝ : l ≥ m.natAbs;  h0 : dipoleElement (l + 1) m.natAbs ≠ 0
    --> ih : (starRingEnd ℂ) ((value x) (solidHarmonic l m)) = (value x) (solidHarmonic l (-m))
    --> ih' : (starRingEnd ℂ) ((value x) (solidHarmonic (l - 1) m)) = (value x) (solidHarmonic (l - 1) (-m))
    --> ⊢ (starRingEnd ℂ) ((value x) (solidHarmonic (l + 1) m)) = (value x) (solidHarmonic (l + 1) (-m))
    have h := congr(conj (value x $(solidHarmonic_succ l m)))
    --> h : (starRingEnd ℂ) ((value x) (dipoleElement (l + 1) m.natAbs • solidHarmonic (l + 1) m)) = (starRingEnd ℂ) ((value x) (X 2 * solidHarmonic l m - dipoleElement l m.natAbs • (lengthSq * solidHarmonic (l - 1) m)))
    have h' := congr(value x $(solidHarmonic_succ l (-m)))
    --> h' : (value x) (dipoleElement (l + 1) (-m).natAbs • solidHarmonic (l + 1) (-m)) = (value x) (X 2 * solidHarmonic l (-m) - dipoleElement l (-m).natAbs • (lengthSq * solidHarmonic (l - 1) (-m)))
    simp [ih, ih', conj_components, dual] at h h'
    --> h : ↑(dipoleElement (l + 1) m.natAbs) * (starRingEnd ℂ) ((value x) (solidHarmonic (l + 1) m)) = (components 2) x * (value x) (solidHarmonic l (-m)) - ↑(dipoleElement l m.natAbs) * (↑‖x‖ ^ 2 * (value x) (solidHarmonic (l - 1) (-m)))
    --> h' : ↑(dipoleElement (l + 1) m.natAbs) * (value x) (solidHarmonic (l + 1) (-m)) = (components 2) x * (value x) (solidHarmonic l (-m)) - ↑(dipoleElement l m.natAbs) * (↑‖x‖ ^ 2 * (value x) (solidHarmonic (l - 1) (-m)))
    exact mul_left_cancel₀ (ofReal_ne_zero.2 h0) (h.trans h'.symm)

/-- The complex spherical harmonics are orthonormal. -/
theorem average_value_solidHarmonic_mul (hm : m.natAbs ≤ l) (l' : ℕ) (m' : ℤ) :
    ∫ u, value u (solidHarmonic l (-m)) * value u (solidHarmonic l' m') ∂directions =
      if l = l' ∧ m = m' then 1 else 0 := by
  have stein : IsStein (gaussianMean one_pos 0 0) 0 1 := by
    simpa [Pi.zero_def] using isStein_gaussianMean one_pos 0 0
  have polar := integral_radial_smul (f := (value · (solidHarmonic l (-m) * solidHarmonic l' m')))
    (value_smul ((isHarmonic_solidHarmonic l (-m)).isHomogeneous.mul
      (isHarmonic_solidHarmonic l' m').isHomogeneous))
    fun r => rexp (-r ^ 2 / (2 * 1))
  -- With a Gaussian, the product has an integral that is Fischer's product, and is also the mean
  -- over the sphere times a radial integral.
  --> polar : ∫ (x : Space), rexp (-‖x‖ ^ 2 / (2 * 1)) • (value x) (solidHarmonic l (-m) * solidHarmonic l' m') = (∫ (x : Space), rexp (-‖x‖ ^ 2 / (2 * 1)) * ‖x‖ ^ (l + l')) • ∫ (u : Space), (value u) (solidHarmonic l (-m) * solidHarmonic l' m') ∂directions
  have key : (∫ x : Space, rexp (-‖x‖ ^ 2 / (2 * 1)) * ‖x‖ ^ (l + l')) •
        ∫ u, value u (solidHarmonic l (-m) * solidHarmonic l' m') ∂directions =
      fischer (solidHarmonic l m) (solidHarmonic l' m') * gaussianMean one_pos 0 0 1 := by
    rw [← polar, ← stein.eq_fischer (isHarmonic_solidHarmonic l m) (isHarmonic_solidHarmonic l' m')]
    --> ⊢ ∫ (x : Space), rexp (-‖x‖ ^ 2 / (2 * 1)) • (value x) … = (gaussianMean ⋯ 0 0) ((rename dual) (solidHarmonic l m) * solidHarmonic l' m')
    simp [gaussianMean, tilted, ← conj_value, conj_value_solidHarmonic, mul_comm (cexp _)]
  -- We may cancel the radial integral.
  have pos : 0 < ∫ x : Space, rexp (-‖x‖ ^ 2 / (2 * 1)) * ‖x‖ ^ (l + l') := by
    refine integral_pos_of_integrable_nonneg_nonzero (x := .single 0 1) (by fun_prop) ?_
      (fun x => by positivity) (by simp)
    --> ⊢ Integrable (fun x => rexp (-‖x‖ ^ 2 / (2 * 1)) * ‖x‖ ^ (l + l')) volume
    exact ((Decays.gaussian (V := Space) one_half_pos).poly_mul (g := (‖·‖ ^ (l + l'))) (D := 1)
      (n := l + l') fun x => by simp [pow_le_pow_left₀]).integrable.congr
      (.of_forall fun x => by ring_nf)
  simp only [map_mul] at key
  --> key : … • ∫ (u : Space), (value u) (solidHarmonic l (-m)) * (value u) (solidHarmonic l' m') ∂directions = …
  rw [← smul_right_inj pos.ne', key]
  --> ⊢ ↑((fischer (solidHarmonic l m)) (solidHarmonic l' m')) * (gaussianMean ⋯ 0 0) 1 = (∫ (x : Space), rexp (-‖x‖ ^ 2 / (2 * 1)) * ‖x‖ ^ (l + l')) • if l = l' ∧ m = m' then 1 else 0
  split_ifs with h
  --> h : l = l' ∧ m = m'
  --> ⊢ ↑((fischer (solidHarmonic l m)) (solidHarmonic l' m')) * (gaussianMean ⋯ 0 0) 1 = (∫ (x : Space), rexp (-‖x‖ ^ 2 / (2 * 1)) * ‖x‖ ^ (l + l')) • 1
  · rw [← h.1, ← h.2, fischer_solidHarmonic hm, ← two_mul, integral_exp_mul_pow one_pos,
      gaussianMean_one]
    --> ⊢ ↑(oddFactorial l) * (↑(√(2 * π * 1) ^ 3) * cexp (↑1 * 0 ^ 2 * ↑‖0‖ ^ 2 / 2)) = (√(2 * π * 1) ^ 3 * 1 ^ l * oddFactorial l) • 1
    simp [mul_comm]
  --> h : ¬(l = l' ∧ m = m')
  --> ⊢ ↑((fischer (solidHarmonic l m)) (solidHarmonic l' m')) * (gaussianMean ⋯ 0 0) 1 = (∫ (x : Space), rexp (-‖x‖ ^ 2 / (2 * 1)) * ‖x‖ ^ (l + l')) • 0
  · simp [fischer_eq_zero (solidHarmonic_mem l m) (solidHarmonic_mem l' m') h]

/-- The real solid harmonic, with the azimuthal factor `cos (m φ) + sin (m φ)`. -/
def harmonic (l : ℕ) (m : ℤ) (x : Space) : ℝ :=
  (value x (solidHarmonic l m)).re + (value x (solidHarmonic l m)).im

theorem ofReal_harmonic (l : ℕ) (m : ℤ) (x : Space) :
    harmonic l m x =
      (1 - I) / 2 * value x (solidHarmonic l m) + (1 + I) / 2 * value x (solidHarmonic l (-m)) := by
  apply Complex.ext <;> simp [harmonic, ← conj_value_solidHarmonic] <;> ring

theorem harmonic_eq_zero (h : l < m.natAbs) (x : Space) : harmonic l m x = 0 := by
  simp [harmonic, solidHarmonic_eq_zero h]

@[simp] theorem harmonic_zero (x : Space) : harmonic 0 0 x = 1 := by simp [harmonic]

theorem harmonic_smul (l : ℕ) (m : ℤ) (c : ℝ) (x : Space) :
    harmonic l m (c • x) = c ^ l * harmonic l m x := by
  simp only [harmonic, value_smul (isHarmonic_solidHarmonic l m).isHomogeneous, smul_re, smul_im,
    smul_eq_mul, mul_add]

@[fun_prop] theorem hasTemperateGrowth_harmonic (l : ℕ) (m : ℤ) :
    (harmonic l m).HasTemperateGrowth :=
  (reCLM + imCLM).hasTemperateGrowth.comp (hasTemperateGrowth_value _)

@[fun_prop] theorem continuous_harmonic (l : ℕ) (m : ℤ) : Continuous (harmonic l m) :=
  (hasTemperateGrowth_harmonic l m).1.continuous

/-- The real spherical harmonics are orthonormal. -/
theorem average_harmonic_mul (hm : m.natAbs ≤ l) (l' : ℕ) (m' : ℤ) :
    ∫ u, harmonic l m u * harmonic l' m' u ∂directions = if l = l' ∧ m = m' then 1 else 0 := by
  have h := average_value_solidHarmonic_mul (m := -m) (l := l) (by omega)
  --> h : ∀ (l' : ℕ) (m' : ℤ), ∫ (u : Space), (value u) (solidHarmonic l (- -m)) * (value u) (solidHarmonic l' m') ∂directions = if l = l' ∧ -m = m' then 1 else 0
  rw [neg_neg] at h
  --> h : ∀ (l' : ℕ) (m' : ℤ), ∫ (u : Space), (value u) (solidHarmonic l m) * (value u) (solidHarmonic l' m') ∂directions = if l = l' ∧ -m = m' then 1 else 0
  rw [← ofReal_inj, ← integral_complex_ofReal]
  --> ⊢ ∫ (x : Space), ↑(harmonic l m x * harmonic l' m' x) ∂directions = ↑(if l = l' ∧ m = m' then 1 else 0)
  simp (disch := exact integrable_directions) only [ofReal_mul, ofReal_harmonic, mul_add,
    add_mul _ (_ * _), mul_mul_mul_comm (_ / 2 : ℂ), integral_add, integral_const_mul, h,
    average_value_solidHarmonic_mul hm, neg_eq_iff_eq_neg, neg_neg]
  --> ⊢ (((1 - I) / 2 * ((1 - I) / 2) * if l = l' ∧ m = -m' then 1 else 0) + (1 - I) / 2 * ((1 + I) / 2) * if l = l' ∧ m = m' then 1 else 0) + (((1 + I) / 2 * ((1 - I) / 2) * if l = l' ∧ m = m' then 1 else 0) + (1 + I) / 2 * ((1 + I) / 2) * if l = l' ∧ m = -m' then 1 else 0) = ↑(if l = l' ∧ m = m' then 1 else 0)
  split_ifs <;> norm_num [Complex.ext_iff]

/-- The solid harmonics are orthogonal for every radial weight. -/
theorem integral_harmonic_mul (hm : m.natAbs ≤ l) (l' : ℕ) (m' : ℤ) (w : ℝ → ℝ) :
    ∫ x, w ‖x‖ * (harmonic l m x * harmonic l' m' x) =
      if l = l' ∧ m = m' then ∫ x : Space, w ‖x‖ * ‖x‖ ^ (2 * l) else 0 := by
  refine (integral_radial_smul (f := fun x => harmonic l m x * harmonic l' m' x) (d := l + l')
    (fun c x => by simp only [harmonic_smul, smul_eq_mul]; ring) w).trans ?_
  --> ⊢ (∫ (x : Space), w ‖x‖ * ‖x‖ ^ (l + l')) • ∫ (u : Space), harmonic l m u * harmonic l' m' u ∂directions = …
  simp +contextual [average_harmonic_mul hm, two_mul]

/-! ### Orbitals -/

/-- The state with `n` radial nodes and the angular momentum `l`, for `m ∈ helicities l`. -/
def orbital (n l : ℕ) (m : ℤ) (x : Space) : ℝ := profile n l (‖x‖ ^ 2) * harmonic l m x

/-- The ground state decays exponentially. -/
theorem decays_gauss : Decays fun x : Space => gauss (‖x‖ ^ 2) := by
  convert (Decays.gaussian (V := Space) (c := 4⁻¹) (by simp)).const_mul (√(√(2 * π) ^ 3))⁻¹ using 2
  --> x✝ : Space  ⊢ gauss (‖x✝‖ ^ 2) = (√(√(2 * π) ^ 3))⁻¹ * rexp (-4⁻¹ * ‖x✝‖ ^ 2)
  rw [gauss]
  --> ⊢ rexp (-‖x✝‖ ^ 2 / 4) / √(√(2 * π) ^ 3) = (√(√(2 * π) ^ 3))⁻¹ * rexp (-4⁻¹ * ‖x✝‖ ^ 2)
  ring_nf

@[fun_prop] theorem hasTemperateGrowth_polynomial (n : ℕ) (c : ℕ → ℝ) :
    (polynomial n c).HasTemperateGrowth := by unfold polynomial; /-> ⊢ Function.HasTemperateGrowth fun s => ∑ k ∈ range (n + 1), c k * s ^ k -/ fun_prop

theorem decays_profile (n l : ℕ) : Decays fun x : Space => profile n l (‖x‖ ^ 2) :=
  decays_gauss.temperate_mul

theorem decays_orbital (n l : ℕ) (m : ℤ) : Decays (orbital n l m) := by
  unfold orbital
  --> ⊢ Decays fun x => profile n l (‖x‖ ^ 2) * harmonic l m x
  simpa only [mul_comm] using (decays_profile n l).temperate_mul (hasTemperateGrowth_harmonic l m)

@[fun_prop] theorem continuous_profile (n l : ℕ) : Continuous (profile n l) := by
  unfold profile polynomial gauss
  --> ⊢ Continuous fun s => (∑ k ∈ range (n + 1), laguerre n l k * s ^ k) * (rexp (-s / 4) / √(√(2 * π) ^ 3))
  fun_prop

@[fun_prop] theorem continuous_orbital (n l : ℕ) (m : ℤ) : Continuous (orbital n l m) := by
  unfold orbital
  --> ⊢ Continuous fun x => profile n l (‖x‖ ^ 2) * harmonic l m x
  fun_prop

/-- The radial functions are orthonormal. -/
theorem integral_radial_mul (n n' l : ℕ) :
    ∫ x : Space, radial n l ‖x‖ * radial n' l ‖x‖ = if n = n' then 1 else 0 := by
  wlog h : n' ≤ n
  --> this : ∀ (n n' l : ℕ), n' ≤ n → ∫ (x : Space), radial n l ‖x‖ * radial n' l ‖x‖ = if n = n' then 1 else 0
  --> h : ¬n' ≤ n
  · simpa [mul_comm, eq_comm] using this n' n l (by omega)
  --> h : n' ≤ n
  let f (k : ℕ) (x : Space) := (‖x‖ ^ 2) ^ k * (gauss (‖x‖ ^ 2) * gauss (‖x‖ ^ 2))
  have hf (k : ℕ) : Decays (f k) := (decays_gauss.mul decays_gauss).temperate_mul
  have hint (n k : ℕ) : Integrable fun x => monicLaguerre l (-1) n (‖x‖ ^ 2) * f k x :=
    ((hf k).temperate_mul (by unfold monicLaguerre; fun_prop)).integrable
  have expand (n k : ℕ) (x : Space) : monicLaguerre l (-1) n (‖x‖ ^ 2) * f k x =
      ∑ j ∈ range (n + 1), monicLaguerreCoeff l (-1) n j * f (k + j) x := by
    rw [monicLaguerre, polynomial, sum_mul]
    --> ⊢ ∑ i ∈ range (n + 1), monicLaguerreCoeff l (-1) n i * (‖x‖ ^ 2) ^ i * f k x = …
    exact sum_congr rfl fun j _ => by ring
  have moment (k : ℕ) : ∫ x, f k x = oddFactorial k := by
    trans (∫ x : Space, rexp (-‖x‖ ^ 2 / (2 * 1)) * ‖x‖ ^ (2 * k)) / √(2 * π) ^ 3
    --> ⊢ ∫ (x : Space), f k x = (∫ (x : Space), rexp (-‖x‖ ^ 2 / (2 * 1)) * ‖x‖ ^ (2 * k)) / √(2 * π) ^ 3
    · simp only [f, gauss_mul_gauss, ← integral_div]
      --> ⊢ ∫ (x : Space), (‖x‖ ^ 2) ^ k * (rexp (-(‖x‖ ^ 2 + ‖x‖ ^ 2) / 4) / √(2 * π) ^ 3) = ∫ (a : Space), rexp (-‖a‖ ^ 2 / (2 * 1)) * ‖a‖ ^ (2 * k) / √(2 * π) ^ 3
      exact integral_congr_ae (.of_forall fun x => by ring_nf)
    --> ⊢ (∫ (x : Space), rexp (-‖x‖ ^ 2 / (2 * 1)) * ‖x‖ ^ (2 * k)) / √(2 * π) ^ 3 = oddFactorial k
    · rw [integral_exp_mul_pow one_pos]
      --> ⊢ √(2 * π * 1) ^ 3 * 1 ^ k * oddFactorial k / √(2 * π) ^ 3 = oddFactorial k
      simp [field]
  -- Laguerre's polynomial is orthogonal to lower powers: to `1` by running the heat flow back, and
  -- to each further one by the recurrence.
  have key (k : ℕ) : ∀ n ≥ k, ∫ x, monicLaguerre l (-1) n (‖x‖ ^ 2) * f (l + k) x =
      if n = k then radialNorm n l else 0 := by
    induction k with
    | zero =>
      --> ⊢ ∀ n ≥ 0, ∫ (x : Space), monicLaguerre l (-1) n (‖x‖ ^ 2) * f (l + 0) x = if n = 0 then radialNorm n l else 0
      intro n _
      --> h : n' ≤ n✝;  a✝ : n ≥ 0
      have := congr($(monicLaguerre_add l n 1 (-1) 0) * oddFactorial l)
      --> this : monicLaguerre l (1 + -1) n 0 * oddFactorial l = (∑ k ∈ range (n + 1), monicLaguerreCoeff l (-1) n k * monicLaguerre l 1 k 0) * oddFactorial l
      simp only [expand, integral_finsetSum _ fun j _ => (hf _).integrable.const_mul _]
      --> ⊢ ∑ i ∈ range (n + 1), ∫ (a : Space), monicLaguerreCoeff l (-1) n i * f (l + 0 + i) a ∂volume = if n = 0 then radialNorm n l else 0
      simpa +contextual [integral_const_mul, moment, monicLaguerre_at_zero, sum_mul, mul_assoc,
        zero_pow_eq, radialNorm, (oddFactorial_pos l).ne'] using this.symm
    | succ k ih =>
      --> ih : ∀ n ≥ k, ∫ (x : Space), monicLaguerre l (-1) n (‖x‖ ^ 2) * f (l + k) x = if n = k then radialNorm n l else 0
      --> ⊢ ∀ n ≥ k + 1, ∫ (x : Space), monicLaguerre l (-1) n (‖x‖ ^ 2) * f (l + (k + 1)) x = if n = k + 1 then radialNorm n l else 0
      rintro (_ | n) hn
      --> hn : 0 ≥ k + 1
      --> ⊢ ∫ (x : Space), monicLaguerre l (-1) 0 (‖x‖ ^ 2) * f (l + (k + 1)) x = if 0 = k + 1 then radialNorm 0 l else 0
      · omega
      --> h : n' ≤ n✝;  hn : n + 1 ≥ k + 1
      --> ⊢ ∫ (x : Space), monicLaguerre l (-1) (n + 1) (‖x‖ ^ 2) * f (l + (k + 1)) x = if n + 1 = k + 1 then radialNorm (n + 1) l else 0
      trans ∫ x, monicLaguerre l (-1) (n + 2) (‖x‖ ^ 2) * f (l + k) x +
        (4 * n + 2 * l + 7) * (monicLaguerre l (-1) (n + 1) (‖x‖ ^ 2) * f (l + k) x) +
        2 * (n + 1) * (2 * (n + 1) + 2 * l + 1) * (monicLaguerre l (-1) n (‖x‖ ^ 2) * f (l + k) x)
      --> ⊢ … = ∫ (x : Space), monicLaguerre l (-1) (n + 2) (‖x‖ ^ 2) * f (l + k) x + (4 * ↑n + 2 * ↑l + 7) * (monicLaguerre l (-1) (n + 1) (‖x‖ ^ 2) * f (l + k) x) + 2 * (↑n + 1) * (2 * (↑n + 1) + 2 * ↑l + 1) * (monicLaguerre l (-1) n (‖x‖ ^ 2) * f (l + k) x)
      · exact integral_congr_ae
          (.of_forall fun x => by push_cast [monicLaguerre_succ l (n + 1), f]; /-> x : Space  ⊢ (long) -/ ring)
      --> ⊢ ∫ (x : Space), monicLaguerre l (-1) (n + 2) (‖x‖ ^ 2) * f (l + k) x + (4 * ↑n + 2 * ↑l + 7) * (… * f (l + k) x) + 2 * (↑n + 1) * (2 * (↑n + 1) + 2 * ↑l + 1) * (monicLaguerre l (-1) n (‖x‖ ^ 2) * f (l + k) x) = …
      rw [integral_add (by fun_prop) (by fun_prop), integral_add (by fun_prop) (by fun_prop),
        integral_const_mul, integral_const_mul, ih _ (by omega), ih _ (by omega), ih _ (by omega),
        ite_eq_right (by omega), ite_eq_right (by omega)]
      --> ⊢ (0 + (4 * ↑n + 2 * ↑l + 7) * 0 + … * if n = k then radialNorm n l else 0) = …
      simp [radialNorm_succ]
  -- Now expand the other polynomial in powers. Only its leading term can survive.
  trans (∫ x, monicLaguerre l (-1) n (‖x‖ ^ 2) * (monicLaguerre l (-1) n' (‖x‖ ^ 2) * f l x)) /
    (√(radialNorm n l) * √(radialNorm n' l))
  --> ⊢ … = (∫ (x : Space), monicLaguerre l (-1) n (‖x‖ ^ 2) * (monicLaguerre l (-1) n' (‖x‖ ^ 2) * f l x)) / (√(radialNorm n l) * √(radialNorm n' l))
  · rw [← integral_div]
    --> ⊢ … = ∫ (a : Space), monicLaguerre l (-1) n (‖a‖ ^ 2) * (monicLaguerre l (-1) n' (‖a‖ ^ 2) * f l a) / …
    exact integral_congr_ae (.of_forall fun x => by simp only [radial, profile_eq, f]; /-> x : Space  ⊢ ‖x‖ ^ l * (monicLaguerre l (-1) n (‖x‖ ^ 2) / √(radialNorm n l) * gauss (‖x‖ ^ 2)) * (‖x‖ ^ l * (monicLaguerre l (-1) n' (‖x‖ ^ 2) / √(radialNorm n' l) * gauss (‖x‖ ^ 2))) = monicLaguerre l (-1) n (‖x‖ ^ 2) * (monicLaguerre l (-1) n' (‖x‖ ^ 2) * ((‖x‖ ^ 2) ^ l * (gauss (‖x‖ ^ 2) * gauss (‖x‖ ^ 2)))) / … -/ ring)
  --> ⊢ (∫ (x : Space), monicLaguerre l (-1) n (‖x‖ ^ 2) * (monicLaguerre l (-1) n' (‖x‖ ^ 2) * f l x)) / (√(radialNorm n l) * √(radialNorm n' l)) = if n = n' then 1 else 0
  simp only [expand n', mul_sum, mul_left_comm (monicLaguerre ..)]
  --> ⊢ (∫ (x : Space), ∑ x_1 ∈ range (n' + 1), monicLaguerreCoeff l (-1) n' x_1 * (monicLaguerre l (-1) n (‖x‖ ^ 2) * f (l + x_1) x)) / … = if n = n' then 1 else 0
  rw [integral_finsetSum _ fun j _ => (hint ..).const_mul _,
    sum_congr rfl fun k hk => by rw [integral_const_mul, key k n (by grind)]]
  --> ⊢ (∑ k ∈ range (n' + 1), monicLaguerreCoeff l (-1) n' k * if n = k then radialNorm n l else 0) / … = if n = n' then 1 else 0
  obtain rfl | h := h.eq_or_lt
  --> h : n' ≤ n'
  --> ⊢ (∑ k ∈ range (n' + 1), monicLaguerreCoeff l (-1) n' k * if n' = k then radialNorm n' l else 0) / (√(radialNorm n' l) * √(radialNorm n' l)) = if n' = n' then 1 else 0
  · simp [(radialNorm_pos n' l).le, (radialNorm_pos n' l).ne']
  --> h : n' < n
  · simp [h.ne', h.not_ge]

/-- Orbitals with different angular parts are orthogonal for every radial weight. -/
theorem integral_mul_orbital_mul (hm : m.natAbs ≤ l) (n n' l' : ℕ) (m' : ℤ) (w : ℝ → ℝ) :
    ∫ x, w ‖x‖ * (orbital n l m x * orbital n' l' m' x) =
      if l = l' ∧ m = m' then ∫ x : Space, w ‖x‖ * (radial n l ‖x‖ * radial n' l ‖x‖) else 0 := by
  have := integral_harmonic_mul hm l' m' fun r => w r * profile n l (r ^ 2) * profile n' l' (r ^ 2)
  --> this : ∫ (x : Space), w ‖x‖ * profile n l (‖x‖ ^ 2) * profile n' l' (‖x‖ ^ 2) * (harmonic l m x * harmonic l' m' x) = if l = l' ∧ m = m' then ∫ (x : Space), w ‖x‖ * profile n l (‖x‖ ^ 2) * profile n' l' (‖x‖ ^ 2) * ‖x‖ ^ (2 * l) else 0
  refine .trans ?_ (this.trans (ite_congr rfl (fun h => ?_) fun _ => rfl))
  --> ⊢ … = ∫ (x : Space), w ‖x‖ * profile n l (‖x‖ ^ 2) * profile n' l' (‖x‖ ^ 2) * (harmonic l m x * harmonic l' m' x)
  · exact integral_congr_ae (.of_forall fun x => by simp only [orbital]; /-> x : Space  ⊢ w ‖x‖ * (profile n l (‖x‖ ^ 2) * harmonic l m x * (profile n' l' (‖x‖ ^ 2) * harmonic l' m' x)) = … -/ ring)
  --> h : l = l' ∧ m = m'
  --> ⊢ ∫ (x : Space), w ‖x‖ * profile n l (‖x‖ ^ 2) * profile n' l' (‖x‖ ^ 2) * ‖x‖ ^ (2 * l) = …
  · exact integral_congr_ae (.of_forall fun x => by simp only [radial, ← h.1]; /-> x : Space  ⊢ w ‖x‖ * profile n l (‖x‖ ^ 2) * profile n' l (‖x‖ ^ 2) * ‖x‖ ^ (2 * l) = w ‖x‖ * (‖x‖ ^ l * profile n l (‖x‖ ^ 2) * (‖x‖ ^ l * profile n' l (‖x‖ ^ 2))) -/ ring)

/-- The orbitals are orthonormal. -/
theorem integral_orbital_mul (hm : m.natAbs ≤ l) (n n' l' : ℕ) (m' : ℤ) :
    ∫ x, orbital n l m x * orbital n' l' m' x = if l = l' ∧ m = m' ∧ n = n' then 1 else 0 := by
  simpa [integral_radial_mul, ite_and] using integral_mul_orbital_mul hm n n' l' m' 1

/-- The Laplace or Fourier transform of a Laguerre polynomial times a harmonic times a Gaussian. -/
theorem integral_monicLaguerre_mul_harmonic {v ζ : ℝ} (hv : 0 < v) {z : ℂ} (hz : z ^ 2 = ζ) (w : ℝ)
    (n l : ℕ) (m : ℤ) (y : Space) :
    ∫ x, (monicLaguerre l w n (‖x‖ ^ 2) * harmonic l m x : ℝ) * tilted v z y x =
      (v * z) ^ l * (√(2 * π * v) ^ 3 * rexp (v * ζ * ‖y‖ ^ 2 / 2) *
        monicLaguerre l (v + w) n (v ^ 2 * ζ * ‖y‖ ^ 2) * harmonic l m y : ℝ) := by
  have hint := integrable_value_mul hv z y
  -- Expand in powers and complex harmonics, and transform each term. The variances `v` and `w` add.
  --> hint : ∀ (p : Poly), Integrable (fun x => (value x) p * tilted v z y x) volume
  trans ∫ x, ∑ k ∈ range (n + 1), monicLaguerreCoeff l w n k *
    ((1 - I) / 2 * (value x (lengthSq ^ k * solidHarmonic l m) * tilted v z y x) +
      (1 + I) / 2 * (value x (lengthSq ^ k * solidHarmonic l (-m)) * tilted v z y x))
  --> ⊢ … = ∫ (x : Space), ∑ k ∈ range (n + 1), ↑(monicLaguerreCoeff l w n k) * ((1 - I) / 2 * ((value x) (lengthSq ^ k * solidHarmonic l m) * tilted v z y x) + (1 + I) / 2 * ((value x) (lengthSq ^ k * solidHarmonic l (-m)) * tilted v z y x))
  · push_cast [monicLaguerre, polynomial, sum_mul, ofReal_harmonic, map_mul, map_pow,
      value_lengthSq]
    exact integral_congr_ae (.of_forall fun x => sum_congr rfl fun k _ => by ring)
  --> ⊢ ∫ (x : Space), ∑ k ∈ range (n + 1), ↑(monicLaguerreCoeff l w n k) * ((1 - I) / 2 * ((value x) (lengthSq ^ k * solidHarmonic l m) * tilted v z y x) + (1 + I) / 2 * ((value x) (lengthSq ^ k * solidHarmonic l (-m)) * tilted v z y x)) = …
  rw [integral_finsetSum _ fun k _ => by fun_prop]
  --> ⊢ ∑ i ∈ range (n + 1), ∫ (a : Space), ↑(monicLaguerreCoeff l w n i) * ((1 - I) / 2 * ((value a) (lengthSq ^ i * solidHarmonic l m) * tilted v z y a) + (1 + I) / 2 * ((value a) (lengthSq ^ i * solidHarmonic l (-m)) * tilted v z y a)) = …
  push_cast [monicLaguerre_add, sum_mul, mul_sum, ofReal_harmonic]
  --> ⊢ … = ∑ i ∈ range (n + 1), (↑v * z) ^ l * (↑√(2 * π * v) ^ 3 * cexp (↑v * ↑ζ * ↑‖y‖ ^ 2 / 2) * (↑(monicLaguerreCoeff l w n i) * ↑(monicLaguerre l v i (v ^ 2 * ζ * ‖y‖ ^ 2))) * ((1 - I) / 2 * (value y) (solidHarmonic l m) + (1 + I) / 2 * (value y) (solidHarmonic l (-m))))
  refine sum_congr rfl fun k _ => ?_
  --> k : ℕ;  x✝ : k ∈ range (n + 1)
  --> ⊢ ∫ (a : Space), ↑(monicLaguerreCoeff l w n k) * ((1 - I) / 2 * ((value a) (lengthSq ^ k * solidHarmonic l m) * tilted v z y a) + (1 + I) / 2 * ((value a) (lengthSq ^ k * solidHarmonic l (-m)) * tilted v z y a)) = (↑v * z) ^ l * (… * (↑(monicLaguerreCoeff l w n k) * ↑(monicLaguerre l v k (v ^ 2 * ζ * ‖y‖ ^ 2))) * …)
  rw [integral_const_mul, integral_add (by fun_prop) (by fun_prop)]
  --> ⊢ ↑(monicLaguerreCoeff l w n k) * ((∫ (a : Space), …) + ∫ (a : Space), …) = …
  push_cast [integral_const_mul, integral_value_mul hv hz y (isHarmonic_solidHarmonic _ _)]
  ring

/-- **An orbital is its own Fourier transform**, up to a constant and a change of scale. -/
theorem integral_orbital_mul_cexp (n l : ℕ) (m : ℤ) (y : Space) :
    ∫ x, orbital n l m x * cexp (I * ⟪y, x⟫) =
      I ^ l * ((-1) ^ n * √(4 * π) ^ 3 * orbital n l m ((2 : ℝ) • y) : ℝ) := by
  have h := integral_monicLaguerre_mul_harmonic two_pos (z := I) (ζ := -1) (by simp) (-1) n l m y
  --> h : ∫ (x : Space), ↑(monicLaguerre l (-1) n (‖x‖ ^ 2) * harmonic l m x) * tilted 2 I y x = (↑2 * I) ^ l * ↑(√(2 * π * 2) ^ 3 * rexp (2 * -1 * ‖y‖ ^ 2 / 2) * monicLaguerre l (2 + -1) n (2 ^ 2 * -1 * ‖y‖ ^ 2) * harmonic l m y)
  rw [show monicLaguerre l (2 + -1) n (2 ^ 2 * -1 * ‖y‖ ^ 2) =
      monicLaguerre l (-1 * -1) n (-1 * (2 * ‖y‖) ^ 2) by ring_nf, monicLaguerre_mul] at h
  --> h : … = (↑2 * I) ^ l * ↑(… * ((-1) ^ n * monicLaguerre l (-1) n ((2 * ‖y‖) ^ 2)) * harmonic l m y)
  convert congr($h / (√(radialNorm n l) * √(√(2 * π) ^ 3))) using 1
  --> ⊢ … = (∫ (x : Space), ↑(monicLaguerre l (-1) n (‖x‖ ^ 2) * harmonic l m x) * tilted 2 I y x) / (↑√(radialNorm n l) * ↑√(√(2 * π) ^ 3))
  · rw [← integral_div]
    --> ⊢ … = ∫ (a : Space), ↑(monicLaguerre l (-1) n (‖a‖ ^ 2) * harmonic l m a) * tilted 2 I y a / …
    refine integral_congr_ae (.of_forall fun x => ?_)
    --> x : Space  ⊢ (fun x => …) x = (fun a => …) x
    push_cast [orbital, profile_eq, gauss, tilted, exp_add]
    --> ⊢ ↑(monicLaguerre l (-1) n (‖x‖ ^ 2)) / ↑√(radialNorm n l) * (cexp (-↑‖x‖ ^ 2 / 4) / ↑√(√(2 * π) ^ 3)) * ↑(harmonic l m x) * cexp (I * ↑⟪y, x⟫) = ↑(monicLaguerre l (-1) n (‖x‖ ^ 2)) * ↑(harmonic l m x) * (cexp (-↑‖x‖ ^ 2 / (2 * 2)) * cexp (I * ↑⟪y, x⟫)) / …
    ring_nf
  --> ⊢ … = (↑2 * I) ^ l * ↑(√(2 * π * 2) ^ 3 * rexp (2 * -1 * ‖y‖ ^ 2 / 2) * ((-1) ^ n * monicLaguerre l (-1) n ((2 * ‖y‖) ^ 2)) * harmonic l m y) / (↑√(radialNorm n l) * ↑√(√(2 * π) ^ 3))
  · push_cast [orbital, profile_eq, gauss, harmonic_smul, norm_smul, Real.norm_two]
    --> ⊢ I ^ l * ((-1) ^ n * ↑√(4 * π) ^ 3 * (↑(monicLaguerre l (-1) n ((2 * ‖y‖) ^ 2)) / ↑√(radialNorm n l) * (cexp (-(2 * ↑‖y‖) ^ 2 / 4) / ↑√(√(2 * π) ^ 3)) * (2 ^ l * ↑(harmonic l m y)))) = (2 * I) ^ l * (↑√(2 * π * 2) ^ 3 * cexp (2 * -1 * ↑‖y‖ ^ 2 / 2) * ((-1) ^ n * ↑(monicLaguerre l (-1) n ((2 * ‖y‖) ^ 2))) * ↑(harmonic l m y)) / …
    ring_nf

end Jellium.Oscillator

end

end Jellium.Math.Oscillator.Orbital

section Jellium.Math.Oscillator.Gaunt

/-!
# Coupling three angular momenta

The mean of a product of three spherical harmonics is *Gaunt's coefficient*. Normalised, it is
Wigner's symbol `threeJ`. We need no representation theory: Schur's orthogonality relation follows
from the addition theorem (`exists_zonal_eq`) and the theorem of Funk and Hecke.

This defines the symbol only if the three angular momenta have an even sum (`IsTriad`). That is
enough for functions that are invariant under reflections as well as rotations.

## Main statements

* `sum_gaunt_mul_gaunt` and `IsTriad.sum_threeJ_mul`: the orthogonality relations.
* `IsTriad.gauntNorm_pos`: the normalisation doesn't divide by zero.
* `gaunt_zero`, `gaunt_succ` and `clebschGordan_eq`: a recurrence that computes the coefficients, if
  one helicity is zero.
-/

open Finset MeasureTheory
open scoped Nat RealInnerProductSpace ComplexConjugate Shortcuts

noncomputable section

namespace Jellium.Oscillator

variable {l l' l₀ l₁ l₂ : ℕ} {m : ℤ}

theorem average_sum {ι E : Type*} [NormedAddCommGroup E] [NormedSpace ℝ E] (s : Finset ι)
    {f : ι → Space → E} (h : ∀ i, Continuous (f i)) :
    ∫ u, ∑ i ∈ s, f i u ∂directions = ∑ i ∈ s, ∫ u, f i u ∂directions :=
  integral_finsetSum s fun i _ => integrable_directions (h i)

theorem average_congr {E : Type*} [NormedAddCommGroup E] [NormedSpace ℝ E] {f g : Space → E}
    (h : ∀ u, ‖u‖ = 1 → f u = g u) : ∫ u, f u ∂directions = ∫ u, g u ∂directions :=
  integral_congr_ae (ae_directions.mono h)

@[simp] theorem card_helicities (l : ℕ) : #(helicities l) = 2 * l + 1 := by
  rw [helicities, Int.card_Icc]
  --> ⊢ (↑l + 1 - -↑l).toNat = 2 * l + 1
  omega

@[simp] theorem helicities_zero : helicities 0 = {0} := by grind

/-- The number of helicities with the absolute value `m`. -/
def degeneracy (m : ℕ) : ℕ := if m = 0 then 1 else 2

/-- Combining the helicities `m` and `-m`. -/
theorem sum_helicities_natAbs (l : ℕ) (f : ℕ → ℝ) :
    ∑ m ∈ helicities l, f m.natAbs = ∑ m ∈ range (l + 1), degeneracy m * f m := by
  rw [← sum_fiberwise_of_maps_to' (t := range (l + 1)) (by grind)]
  --> ⊢ ∑ j ∈ range (l + 1), ∑ i ∈ helicities l with i.natAbs = j, f j = ∑ m ∈ range (l + 1), ↑(degeneracy m) * f m
  refine sum_congr rfl fun m hm => ?_
  --> m : ℕ;  hm : m ∈ range (l + 1)  ⊢ ∑ i ∈ helicities l with i.natAbs = m, f m = ↑(degeneracy m) * f m
  rw [sum_const, nsmul_eq_mul, show {k ∈ helicities l | k.natAbs = m} = {↑m, -↑m} by grind]
  --> ⊢ ↑(#{↑m, -↑m}) * f m = ↑(degeneracy m) * f m
  congr 2
  --> ⊢ #{↑m, -↑m} = degeneracy m
  grind [degeneracy]

/-! ### Zonal harmonics -/

/-- `(2 l + 1) ‖x‖ ^ l ‖y‖ ^ l` times the Legendre polynomial of the cosine. -/
def zonal (l : ℕ) (x y : Space) : ℝ := ∑ m ∈ helicities l, harmonic l m x * harmonic l m y

@[fun_prop] theorem continuous_zonal (l : ℕ) (x : Space) : Continuous (zonal l x) := by
  unfold zonal
  --> ⊢ Continuous fun y => ∑ m ∈ helicities l, harmonic l m x * harmonic l m y
  fun_prop

theorem re_value_mul (l l' : ℕ) (m : ℤ) (x y : Space) :
    (value x (solidHarmonic l m) * value y (solidHarmonic l' (-m))).re =
      (harmonic l m x * harmonic l' m y + harmonic l (-m) x * harmonic l' (-m) y) / 2 := by
  simp [harmonic, ← conj_value_solidHarmonic]
  ring

theorem value_spherical (x : Space) (m : ℤ) (n l : ℕ) :
    value x (spherical m n l) =
      ((‖x‖ ^ 2) ^ n / √(radialNorm n l)) • value x (solidHarmonic l m) := by
  simp [spherical]
  --> ⊢ (↑√(radialNorm n l))⁻¹ * ((↑‖x‖ ^ 2) ^ n * (value x) (solidHarmonic l m)) = (↑‖x‖ ^ 2) ^ n / ↑√(radialNorm n l) * (value x) (solidHarmonic l m)
  ring

/-- The powers of the cosine, in terms of the Legendre polynomials. -/
theorem inner_pow_eq_sum (x y : Space) (d : ℕ) :
    ⟪x, y⟫ ^ d = ∑ n ∈ range (d / 2 + 1),
      d ! / radialNorm n (d - 2 * n) * (‖x‖ ^ 2 * ‖y‖ ^ 2) ^ n * zonal (d - 2 * n) x y := by
  have h := congr($(sum_spherical_mul (value x) (Complex.conjAe.toAlgHom.comp (value y)) d).re)
  --> h : (∑ n ∈ range (d / 2 + 1), ∑ m ∈ helicities (d - 2 * n), (value x) (spherical m n (d - 2 * n)) * ((↑Complex.conjAe).comp (value y)) (spherical m n (d - 2 * n))).re = ((↑d !)⁻¹ • (∑ i, (value x) (MvPolynomial.X i) * ((↑Complex.conjAe).comp (value y)) (MvPolynomial.X i)) ^ d).re
  have flip (l : ℕ) : ∑ m ∈ helicities l, harmonic l (-m) x * harmonic l (-m) y = zonal l x y :=
    sum_equiv (.neg ℤ) (by simp) (by simp)
  simp only [AlgHom.comp_apply, AlgEquiv.coe_toAlgHom, Complex.conjAe_coe, value_spherical,
    RCLike.conj_smul, smul_mul_smul_comm, conj_value_solidHarmonic, value_X, conj_components,
    sum_components, Complex.re_sum, Complex.smul_re, re_value_mul, ← smul_sum, ← sum_div,
    sum_add_distrib, flip, ← Complex.ofReal_pow, Complex.ofReal_re] at h
  --> h : ∑ x_1 ∈ range (d / 2 + 1), ((‖x‖ ^ 2) ^ x_1 / √(radialNorm x_1 (d - 2 * x_1)) * ((‖y‖ ^ 2) ^ x_1 / √(radialNorm x_1 (d - 2 * x_1)))) • ((∑ x_2 ∈ helicities (d - 2 * x_1), harmonic (d - 2 * x_1) x_2 x * harmonic (d - 2 * x_1) x_2 y + zonal (d - 2 * x_1) x y) / 2) = (↑d !)⁻¹ • ⟪x, y⟫ ^ d
  rw [← (eq_inv_smul_iff₀ (by positivity)).1 h, smul_sum]
  --> ⊢ ∑ x_1 ∈ range (d / 2 + 1), ↑d ! • ((‖x‖ ^ 2) ^ x_1 / √(radialNorm x_1 (d - 2 * x_1)) * ((‖y‖ ^ 2) ^ x_1 / √(radialNorm x_1 (d - 2 * x_1)))) • ((∑ x_2 ∈ helicities (d - 2 * x_1), harmonic (d - 2 * x_1) x_2 x * harmonic (d - 2 * x_1) x_2 y + zonal (d - 2 * x_1) x y) / 2) = …
  refine sum_congr rfl fun n _ => ?_
  --> n : ℕ;  x✝ : n ∈ range (d / 2 + 1)
  --> ⊢ ↑d ! • ((‖x‖ ^ 2) ^ n / √(radialNorm n (d - 2 * n)) * ((‖y‖ ^ 2) ^ n / √(radialNorm n (d - 2 * n)))) • ((∑ x_1 ∈ helicities (d - 2 * n), harmonic (d - 2 * n) x_1 x * harmonic (d - 2 * n) x_1 y + zonal (d - 2 * n) x y) / 2) = …
  rw [div_mul_div_comm, Real.mul_self_sqrt (radialNorm_pos ..).le, zonal]
  --> ⊢ ↑d ! • ((‖x‖ ^ 2) ^ n * (‖y‖ ^ 2) ^ n / radialNorm n (d - 2 * n)) • ((… + ∑ m ∈ helicities (d - 2 * n), harmonic (d - 2 * n) m x * harmonic (d - 2 * n) m y) / 2) = … * ∑ m ∈ helicities (d - 2 * n), harmonic (d - 2 * n) m x * harmonic (d - 2 * n) m y
  ring

/-- **The addition theorem**: a sum over the helicities is a polynomial in the inner product and the
squared lengths. We don't need its coefficients. -/
theorem exists_zonal_eq (l : ℕ) :
    ∃ c : ℕ → ℝ, ∀ x y, zonal l x y =
      ∑ n ∈ range (l / 2 + 1), c n * (‖x‖ ^ 2 * ‖y‖ ^ 2) ^ n * ⟪x, y⟫ ^ (l - 2 * n) := by
  -- The expansion of the powers in zonal harmonics is triangular, so we can invert it.
  let power (n : ℕ) (x y : Space) := (‖x‖ ^ 2 * ‖y‖ ^ 2) ^ n * ⟪x, y⟫ ^ (l - 2 * n)
  let legendre (n d : ℕ) (x y : Space) := (‖x‖ ^ 2 * ‖y‖ ^ 2) ^ n * zonal d x y
  let S := Submodule.span ℝ (power '' range (l / 2 + 1))
  have key (d : ℕ) : ∀ k, 2 * k + d = l → legendre k d ∈ S := by
    induction d using Nat.strong_induction_on with | _ d ih
    --> ih : ∀ m < d, ∀ (k : ℕ), 2 * k + m = l → legendre k m ∈ S
    intro k hk
    --> k : ℕ;  hk : 2 * k + d = l
    have : ∑ n ∈ range (d / 2 + 1),
        (d ! / radialNorm n (d - 2 * n)) • legendre (k + n) (d - 2 * n) ∈ S := by
      refine Submodule.subset_span ⟨k, by grind, funext₂ fun x y => ?_⟩
      --> x y : Space
      --> ⊢ power k x y = (∑ n ∈ range (d / 2 + 1), (↑d ! / radialNorm n (d - 2 * n)) • legendre (k + n) (d - 2 * n)) x y
      simp only [power, legendre, show l - 2 * k = d by omega, inner_pow_eq_sum, mul_sum,
        Finset.sum_apply, Pi.smul_apply]
      --> ⊢ ∑ x_1 ∈ range (d / 2 + 1), (‖x‖ ^ 2 * ‖y‖ ^ 2) ^ k * (↑d ! / radialNorm x_1 (d - 2 * x_1) * (‖x‖ ^ 2 * ‖y‖ ^ 2) ^ x_1 * zonal (d - 2 * x_1) x y) = ∑ x_1 ∈ range (d / 2 + 1), (↑d ! / radialNorm x_1 (d - 2 * x_1)) • ((‖x‖ ^ 2 * ‖y‖ ^ 2) ^ (k + x_1) * zonal (d - 2 * x_1) x y)
      exact sum_congr rfl fun n _ => by ring
    rwa [sum_range_succ',
      S.add_mem_iff_right (sum_mem fun n hn => S.smul_mem _ (ih _ (by grind) _ (by grind))),
      S.smul_mem_iff (div_pos (by positivity) (radialNorm_pos ..)).ne'] at this
  obtain ⟨c, hc⟩ := (Submodule.mem_span_image_finset_iff_exists_fun' ℝ).1 (key l 0 (by simp))
  --> c : ℕ → ℝ;  hc : ∑ i ∈ range (l / 2 + 1), c i • power i = legendre 0 l
  exact ⟨c, fun x y => by simpa [power, legendre, mul_assoc] using congr($hc.symm x y)⟩

/-- Unsöld's theorem: a filled subshell is spherical. -/
theorem zonal_self (l : ℕ) (x : Space) : zonal l x x = (2 * l + 1) * (‖x‖ ^ 2) ^ l := by
  obtain ⟨c, hc⟩ := exists_zonal_eq l
  --> c : ℕ → ℝ
  --> hc : ∀ (x y : Space), zonal l x y = ∑ n ∈ range (l / 2 + 1), c n * (‖x‖ ^ 2 * ‖y‖ ^ 2) ^ n * ⟪x, y⟫ ^ (l - 2 * n)
  have h (x) : zonal l x x = (∑ n ∈ range (l / 2 + 1), c n) * (‖x‖ ^ 2) ^ l := by
    rw [hc, sum_mul]
    --> ⊢ ∑ n ∈ range (l / 2 + 1), c n * (‖x‖ ^ 2 * ‖x‖ ^ 2) ^ n * ⟪x, x⟫ ^ (l - 2 * n) = ∑ i ∈ range (l / 2 + 1), c i * (‖x‖ ^ 2) ^ l
    exact sum_congr rfl fun n hn => by
      --> n : ℕ;  hn : n ∈ range (l / 2 + 1)
      --> ⊢ c n * (‖x‖ ^ 2 * ‖x‖ ^ 2) ^ n * ⟪x, x⟫ ^ (l - 2 * n) = c n * (‖x‖ ^ 2) ^ l
      rw [real_inner_self_eq_norm_sq, ← sq, ← pow_mul, mul_assoc, pow_mul_pow_sub _ (by grind)]
  have := average_congr fun u hu => hu ▸ h u
  --> this : ∫ (u : Space), zonal l u u ∂directions = ∫ (u : Space), (∑ n ∈ range (l / 2 + 1), c n) * (1 ^ 2) ^ l ∂directions
  simp +contextual (disch := first | fun_prop | grind) only [zonal, average_sum,
    average_harmonic_mul] at this
  --> this : (∑ x ∈ helicities l, if True ∧ True then 1 else 0) = …
  simp at this
  --> this : 2 * ↑l + 1 = ∑ n ∈ range (l / 2 + 1), c n
  rw [h, this]

/-- The zonal harmonic is the kernel of the projection on the angular momentum `l`. -/
theorem average_zonal_mul (l l' : ℕ) (m : ℤ) (x : Space) :
    ∫ u, zonal l x u * harmonic l' m u ∂directions = if l = l' then harmonic l' m x else 0 := by
  simp (disch := fun_prop) only [zonal, sum_mul, average_sum, mul_assoc, integral_const_mul]
  --> ⊢ ∑ x_1 ∈ helicities l, harmonic l x_1 x * ∫ (a : Space), harmonic l x_1 a * harmonic l' m a ∂directions = …
  rw [sum_congr rfl fun k hk => by rw [average_harmonic_mul (mem_helicities.1 hk)]]
  --> ⊢ (∑ k ∈ helicities l, harmonic l k x * if l = l' ∧ k = m then 1 else 0) = if l = l' then harmonic l' m x else 0
  obtain rfl | h := eq_or_ne l l'
  --> ⊢ (∑ k ∈ helicities l, harmonic l k x * if l = l ∧ k = m then 1 else 0) = if l = l then harmonic l m x else 0
  · simp +contextual [harmonic_eq_zero]
  --> h : l ≠ l'
  · simp [h]

/-- **The theorem of Funk and Hecke**: a kernel that is a power of the cosine multiplies all
harmonics of one degree by the same number. -/
theorem exists_average_inner_pow_mul (d l : ℕ) :
    ∃ c : ℝ, ∀ m x, ∫ u, ⟪x, u⟫ ^ d * harmonic l m u ∂directions =
      c * ((‖x‖ ^ 2) ^ ((d - l) / 2) * harmonic l m x) := by
  refine ⟨∑ n ∈ range (d / 2 + 1), if d - 2 * n = l then d ! / radialNorm n l else 0, fun m x => ?_⟩
  --> m : ℤ;  x : Space
  --> ⊢ … = (∑ n ∈ range (d / 2 + 1), if d - 2 * n = l then ↑d ! / radialNorm n l else 0) * …
  rw [average_congr fun u hu => by rw [inner_pow_eq_sum, hu]]
  --> ⊢ ∫ (u : Space), (∑ n ∈ range (d / 2 + 1), ↑d ! / radialNorm n (d - 2 * n) * (‖x‖ ^ 2 * 1 ^ 2) ^ n * zonal (d - 2 * n) x u) * harmonic l m u ∂directions = …
  simp (disch := fun_prop) only [sum_mul, average_sum, mul_assoc, integral_const_mul,
    average_zonal_mul]
  --> ⊢ ∑ x_1 ∈ range (d / 2 + 1), ↑d ! / radialNorm x_1 (d - 2 * x_1) * ((‖x‖ ^ 2 * 1 ^ 2) ^ x_1 * if d - 2 * x_1 = l then harmonic l m x else 0) = ∑ i ∈ range (d / 2 + 1), (if d - 2 * i = l then ↑d ! / radialNorm i l else 0) * …
  refine sum_congr rfl fun n hn => ?_
  --> n : ℕ;  hn : n ∈ range (d / 2 + 1)
  --> ⊢ ↑d ! / radialNorm n (d - 2 * n) * ((‖x‖ ^ 2 * 1 ^ 2) ^ n * if d - 2 * n = l then harmonic l m x else 0) = (if d - 2 * n = l then ↑d ! / radialNorm n l else 0) * …
  split_ifs with h
  --> h : d - 2 * n = l
  --> ⊢ ↑d ! / radialNorm n (d - 2 * n) * ((‖x‖ ^ 2 * 1 ^ 2) ^ n * harmonic l m x) = ↑d ! / radialNorm n l * …
  · simp [h, show (d - l) / 2 = n by grind]
  --> h : ¬d - 2 * n = l  ⊢ ↑d ! / radialNorm n (d - 2 * n) * ((‖x‖ ^ 2 * 1 ^ 2) ^ n * 0) = 0 * …
  · simp

/-- The unit vector along the axis of quantisation. -/
def polarAxis : Space := .single 2 1

@[simp] theorem norm_polarAxis : ‖polarAxis‖ = 1 := by simp [polarAxis]

/-- Only the helicity zero survives on the axis. -/
theorem harmonic_polarAxis (l : ℕ) (m : ℤ) :
    harmonic l m polarAxis = if m = 0 then √(2 * l + 1) else 0 := by
  obtain h | h := lt_or_ge l m.natAbs
  --> h : l < m.natAbs
  · rw [harmonic_eq_zero h, ite_eq_right (by omega)]
  --> h : m.natAbs ≤ l
  obtain ⟨k, rfl⟩ := exists_add_of_le h
  --> k : ℕ;  h : m.natAbs ≤ m.natAbs + k
  --> ⊢ harmonic (m.natAbs + k) m polarAxis = if m = 0 then √(2 * ↑(m.natAbs + k) + 1) else 0
  have (a z : ℕ) : value polarAxis (helicityMonomial m a z) = if m = 0 ∧ a = 0 then 1 else 0 := by
    simp [helicityMonomial, components, polarAxis, zero_pow_eq]
    --> ⊢ (if 0 ≤ m ∧ a = 0 then if m ≤ 0 ∧ a = 0 then 1 else 0 else 0) = if m = 0 ∧ a = 0 then 1 else 0
    grind
  rw [harmonic, solidHarmonic_eq_sum]
  --> ⊢ ((value polarAxis) (∑ a ∈ range (k / 2 + 1), solidCoeff m.natAbs k a • helicityMonomial m a (k - 2 * a))).re + ((value polarAxis) (∑ a ∈ range (k / 2 + 1), solidCoeff m.natAbs k a • helicityMonomial m a (k - 2 * a))).im = …
  simp only [map_sum, map_smul, this]
  --> ⊢ (∑ x ∈ range (k / 2 + 1), solidCoeff m.natAbs k x • if m = 0 ∧ x = 0 then 1 else 0).re + (∑ x ∈ range (k / 2 + 1), solidCoeff m.natAbs k x • if m = 0 ∧ x = 0 then 1 else 0).im = …
  split_ifs with hm <;> simp [hm, solidCoeff, field]

/-! ### Gaunt's coefficients -/

/-- The mean of a product of three spherical harmonics. -/
def gaunt (l₀ l₁ l₂ : ℕ) (m₀ m₁ m₂ : ℤ) : ℝ :=
  ∫ u, harmonic l₀ m₀ u * harmonic l₁ m₁ u * harmonic l₂ m₂ u ∂directions

/-- The sum of the squares of Gaunt's coefficients. -/
def gauntNorm (l₀ l₁ l₂ : ℕ) : ℝ :=
  ∑ m₀ ∈ helicities l₀, ∑ m₁ ∈ helicities l₁, ∑ m₂ ∈ helicities l₂, gaunt l₀ l₁ l₂ m₀ m₁ m₂ ^ 2

theorem gaunt_eq_zero {m₀ m₁ m₂ : ℤ} (h : l₀ < m₀.natAbs ∨ l₁ < m₁.natAbs ∨ l₂ < m₂.natAbs) :
    gaunt l₀ l₁ l₂ m₀ m₁ m₂ = 0 := by
  obtain h | h | h := h <;> simp [gaunt, harmonic_eq_zero h]

theorem sum_gaunt_mul_harmonic (l₀ l₁ l₂ : ℕ) (m : ℤ) (x y : Space) :
    ∑ m₁ ∈ helicities l₁, ∑ m₂ ∈ helicities l₂,
        gaunt l₀ l₁ l₂ m m₁ m₂ * (harmonic l₁ m₁ x * harmonic l₂ m₂ y) =
      ∫ u, harmonic l₀ m u * (zonal l₁ x u * zonal l₂ y u) ∂directions := by
  simp only [zonal, sum_mul_sum]
  --> ⊢ … = ∫ (u : Space), harmonic l₀ m u * ∑ i ∈ helicities l₁, ∑ j ∈ helicities l₂, harmonic l₁ i x * harmonic l₁ i u * (harmonic l₂ j y * harmonic l₂ j u) ∂directions
  simp (disch := fun_prop) only [mul_sum, average_sum, gaunt, ← integral_mul_const]
  --> ⊢ ∑ x_1 ∈ helicities l₁, ∑ m₂ ∈ helicities l₂, ∫ (a : Space), harmonic l₀ m a * harmonic l₁ x_1 a * harmonic l₂ m₂ a * (harmonic l₁ x_1 x * harmonic l₂ m₂ y) ∂directions = ∑ x_1 ∈ helicities l₁, ∑ i ∈ helicities l₂, ∫ (u : Space), harmonic l₀ m u * (harmonic l₁ x_1 x * harmonic l₁ x_1 u * (harmonic l₂ i y * harmonic l₂ i u)) ∂directions
  congr! 4
  --> a✝¹ : x✝² ∈ helicities l₁;  a✝ : x✝¹ ∈ helicities l₂
  --> ⊢ harmonic l₀ m x✝ * harmonic l₁ x✝² x✝ * harmonic l₂ x✝¹ x✝ * (harmonic l₁ x✝² x * harmonic l₂ x✝¹ y) = harmonic l₀ m x✝ * (harmonic l₁ x✝² x * harmonic l₁ x✝² x✝ * (harmonic l₂ x✝¹ y * harmonic l₂ x✝¹ x✝))
  ring

/-- **Schur's orthogonality relation.** -/
theorem sum_gaunt_mul_gaunt (hm : m.natAbs ≤ l) (l' l₁ l₂ : ℕ) (m' : ℤ) :
    ∑ m₁ ∈ helicities l₁, ∑ m₂ ∈ helicities l₂, gaunt l l₁ l₂ m m₁ m₂ * gaunt l' l₁ l₂ m' m₁ m₂ =
      if l = l' ∧ m = m' then gauntNorm l l₁ l₂ / (2 * l + 1) else 0 := by
  -- A product of two zonal harmonics is a polynomial in the cosine, so it acts on the degree `l` as
  -- a number `c`.
  obtain ⟨c, hc⟩ : ∃ c : ℝ, ∀ m x, ‖x‖ = 1 →
      ∫ u, harmonic l m u * (zonal l₁ x u * zonal l₂ x u) ∂directions = c * harmonic l m x := by
    choose a ha using exists_zonal_eq
    --> a : ℕ → ℕ → ℝ
    --> ha : ∀ (l : ℕ) (x y : Space), zonal l x y = ∑ n ∈ range (l / 2 + 1), a l n * (‖x‖ ^ 2 * ‖y‖ ^ 2) ^ n * ⟪x, y⟫ ^ (l - 2 * n)
    choose b hb using (exists_average_inner_pow_mul · l)
    --> b : ℕ → ℝ
    --> hb : ∀ (x : ℕ) (m : ℤ) (x_1 : Space), ∫ (u : Space), ⟪x_1, u⟫ ^ x * harmonic l m u ∂directions = b x * ((‖x_1‖ ^ 2) ^ ((x - l) / 2) * harmonic l m x_1)
    refine ⟨∑ i ∈ range (l₁ / 2 + 1), ∑ j ∈ range (l₂ / 2 + 1),
      a l₁ i * a l₂ j * b (l₁ - 2 * i + (l₂ - 2 * j)), fun m x hx => ?_⟩
    --> hm : m✝.natAbs ≤ l;  x : Space;  hx : ‖x‖ = 1
    --> ⊢ … = (∑ i ∈ range (l₁ / 2 + 1), ∑ j ∈ range (l₂ / 2 + 1), a l₁ i * a l₂ j * b (l₁ - 2 * i + (l₂ - 2 * j))) * harmonic l m x
    rw [average_congr fun u hu => by rw [ha, ha, hu, hx, sum_mul_sum, mul_comm]]
    --> ⊢ ∫ (u : Space), (∑ i ∈ range (l₁ / 2 + 1), ∑ j ∈ range (l₂ / 2 + 1), a l₁ i * (1 ^ 2 * 1 ^ 2) ^ i * ⟪x, u⟫ ^ (l₁ - 2 * i) * (a l₂ j * (1 ^ 2 * 1 ^ 2) ^ j * ⟪x, u⟫ ^ (l₂ - 2 * j))) * harmonic l m u ∂directions = …
    simp only [one_pow, mul_one, mul_mul_mul_comm (a l₁ _), ← pow_add]
    --> ⊢ ∫ (u : Space), (∑ x_1 ∈ range (l₁ / 2 + 1), ∑ x_2 ∈ range (l₂ / 2 + 1), a l₁ x_1 * a l₂ x_2 * ⟪x, u⟫ ^ (l₁ - 2 * x_1 + (l₂ - 2 * x_2))) * harmonic l m u ∂directions = …
    simp (disch := fun_prop) [sum_mul, average_sum, mul_assoc, integral_const_mul, hb, hx]
  -- Our sums are its matrix elements, and their trace gives `c`.
  have key (m) (hm : m ∈ helicities l) (l' m') :
      ∑ m₁ ∈ helicities l₁, ∑ m₂ ∈ helicities l₂, gaunt l l₁ l₂ m m₁ m₂ * gaunt l' l₁ l₂ m' m₁ m₂ =
        if l = l' ∧ m = m' then c else 0 := by
    rw [← mul_boole, ← average_harmonic_mul (mem_helicities.1 hm), ← integral_const_mul,
      average_congr fun u hu => by rw [← mul_assoc, ← hc m u hu, ← sum_gaunt_mul_harmonic]]
    --> ⊢ … = ∫ (u : Space), (∑ m₁ ∈ helicities l₁, ∑ m₂ ∈ helicities l₂, gaunt l l₁ l₂ m m₁ m₂ * (harmonic l₁ m₁ u * harmonic l₂ m₂ u)) * harmonic l' m' u ∂directions
    simp (disch := fun_prop) only [sum_mul, average_sum, gaunt.eq_1 l', ← integral_const_mul]
    --> ⊢ ∑ x ∈ helicities l₁, ∑ x_1 ∈ helicities l₂, ∫ (a : Space), gaunt l l₁ l₂ m x x_1 * (harmonic l' m' a * harmonic l₁ x a * harmonic l₂ x_1 a) ∂directions = ∑ x ∈ helicities l₁, ∑ i ∈ helicities l₂, ∫ (u : Space), gaunt l l₁ l₂ m x i * (harmonic l₁ x u * harmonic l₂ i u) * harmonic l' m' u ∂directions
    congr! 4
    --> a✝¹ : x✝² ∈ helicities l₁;  a✝ : x✝¹ ∈ helicities l₂;  x✝ : Space
    --> ⊢ gaunt l l₁ l₂ m x✝² x✝¹ * (harmonic l' m' x✝ * harmonic l₁ x✝² x✝ * harmonic l₂ x✝¹ x✝) = gaunt l l₁ l₂ m x✝² x✝¹ * (harmonic l₁ x✝² x✝ * harmonic l₂ x✝¹ x✝) * harmonic l' m' x✝
    ring
  simp only [gauntNorm, sq, key m (mem_helicities.2 hm), sum_congr rfl fun m hm => key m hm l m]
  --> ⊢ (if l = l' ∧ m = m' then c else 0) = if l = l' ∧ m = m' then (∑ x ∈ helicities l, if True ∧ True then c else 0) / (2 * ↑l + 1) else 0
  exact if_congr .rfl (by simp [field]) rfl

/-- The triangle inequalities hold, and the sum is even. -/
abbrev IsTriad (l₀ l₁ l₂ : ℕ) : Prop :=
  (l₀ + l₁ + l₂) % 2 = 0 ∧ l₀ ≤ l₁ + l₂ ∧ l₁ ≤ l₀ + l₂ ∧ l₂ ≤ l₀ + l₁

/-- For a triad, one of the complex Gaunt coefficients is not zero. We take two harmonics of extreme
helicities, because their product is a monomial. -/
theorem IsTriad.average_ne_zero (h : IsTriad l₀ l₁ l₂) :
    ∫ u, value u (solidHarmonic l₂ (-(l₀ - l₁))) *
      value u (solidHarmonic l₀ l₀ * solidHarmonic l₁ (-l₁)) ∂directions ≠ 0 := by
  set m : ℤ := l₀ - l₁
  --> ⊢ ∫ (u : Space), (value u) (solidHarmonic l₂ (-m)) * … ∂directions ≠ 0
  set a := min l₀ l₁
  obtain ⟨c, hc, product⟩ : ∃ c > (0 : ℝ),
      solidHarmonic l₀ l₀ * solidHarmonic l₁ (-l₁) = c • cylindrical m a (2 * a - 2 * a) := by
    have h₀ := solidHarmonic_natAbs l₀
    --> h₀ : solidHarmonic (↑l₀).natAbs ↑l₀ = √(oddFactorial (↑l₀).natAbs / ↑(↑l₀).natAbs !) • helicityMonomial (↑l₀) 0 0
    have h₁ := solidHarmonic_natAbs (-l₁)
    --> h₁ : solidHarmonic (-↑l₁).natAbs (-↑l₁) = √(oddFactorial (-↑l₁).natAbs / ↑(-↑l₁).natAbs !) • helicityMonomial (-↑l₁) 0 0
    have : helicityMonomial l₀ 0 0 * helicityMonomial (-l₁) 0 0 =
        helicityMonomial m a (2 * a - 2 * a) := by
      simp [helicityMonomial, show m.toNat + a = l₀ by omega, show (-m).toNat + a = l₁ by omega]
    simp only [Int.natAbs_neg, Int.natAbs_natCast] at h₀ h₁
    --> h₀ : solidHarmonic l₀ ↑l₀ = √(oddFactorial l₀ / ↑l₀ !) • helicityMonomial (↑l₀) 0 0
    --> h₁ : solidHarmonic l₁ (-↑l₁) = √(oddFactorial l₁ / ↑l₁ !) • helicityMonomial (-↑l₁) 0 0
    rw [h₀, h₁, smul_mul_smul_comm, this,
      ← (eq_inv_smul_iff₀ (by positivity)).1 (cylindrical_eq ..), smul_smul]
    --> ⊢ ∃ c > 0, (√(oddFactorial l₀ / ↑l₀ !) * √(oddFactorial l₁ / ↑l₁ !) * √(↑(m.natAbs + a)! * ↑a ! * ↑(2 * a - 2 * a)!)) • cylindrical m a (2 * a - 2 * a) = c • cylindrical m a (2 * a - 2 * a)
    exact ⟨_, by positivity [oddFactorial_pos l₀, oddFactorial_pos l₁], rfl⟩
  -- Expand it in spherical states. Only the one with the angular momentum `l₂` survives,
  rw [product, cylindrical_eq_sum m (by omega)]
  --> ⊢ ∫ (u : Space), (value u) (solidHarmonic l₂ (-m)) * (value u) (c • ∑ n ∈ range (2 * a / 2 + 1), bracket m.natAbs (2 * a) n a • spherical m n (m.natAbs + (2 * a - 2 * n))) ∂directions ≠ 0
  simp only [map_smul, map_sum, value_spherical]
  --> ⊢ ∫ (u : Space), (value u) (solidHarmonic l₂ (-m)) * c • ∑ x ∈ range (2 * a / 2 + 1), bracket m.natAbs (2 * a) x a • ((‖u‖ ^ 2) ^ x / √(radialNorm x (m.natAbs + (2 * a - 2 * x)))) • (value u) (solidHarmonic (m.natAbs + (2 * a - 2 * x)) m) ∂directions ≠ 0
  rw [average_congr fun u hu => by rw [hu]]
  --> ⊢ ∫ (u : Space), (value u) (solidHarmonic l₂ (-m)) * c • ∑ x ∈ range (2 * a / 2 + 1), bracket m.natAbs (2 * a) x a • ((1 ^ 2) ^ x / …) • … ∂directions ≠ 0
  simp (disch := fun_prop) only [mul_smul_comm, mul_sum, integral_smul, average_sum,
    average_value_solidHarmonic_mul (show m.natAbs ≤ l₂ by omega), and_true]
  -- and its bracket is a single term, so nothing can cancel.
  --> ⊢ (c • ∑ x ∈ range (2 * a / 2 + 1), bracket m.natAbs (2 * a) x a • … • if l₂ = m.natAbs + (2 * a - 2 * x) then 1 else 0) ≠ 0
  obtain ⟨n, hn⟩ : ∃ n, l₂ + 2 * n = l₀ + l₁ := ⟨(l₀ + l₁ - l₂) / 2, by omega⟩
  rw [sum_eq_single_of_mem n (mem_range.2 (by omega)) fun k hk _ => by
      --> k : ℕ;  hk : k ∈ range (2 * a / 2 + 1);  x✝ : k ≠ n
      --> ⊢ (bracket m.natAbs (2 * a) k a • ((1 ^ 2) ^ k / √(radialNorm k (m.natAbs + (2 * a - 2 * k)))) • if l₂ = m.natAbs + (2 * a - 2 * k) then 1 else 0) = 0
      rw [ite_eq_right (by have := mem_range.1 hk; omega), smul_zero, smul_zero],
    ite_eq_left (by omega), bracket, cauchyProduct,
    sum_eq_single_of_mem n (mem_range.2 (by omega)) fun k _ hk => ?_, solidCoeff,
    ite_eq_left (by omega), binomial, Nat.choose_self]
  --> ⊢ c • (√(↑(m.natAbs + a)! * ↑a ! * ↑(2 * a - 2 * a)!) / √(radialNorm n (m.natAbs + (2 * a - 2 * n))) * (↑1 * 2 ^ n * 1 ^ (n - n) * ((-1 / 2) ^ (a - n) * √(↑(2 * (m.natAbs + (2 * a - 2 * n)) + 1) * ↑(2 * m.natAbs + (2 * a - 2 * n))! * ↑(2 * a - 2 * n)! / 2 ^ m.natAbs) / (↑(m.natAbs + (a - n))! * ↑(a - n)! * ↑(2 * a - 2 * n - 2 * (a - n))!)))) • ((1 ^ 2) ^ n / √(radialNorm n (m.natAbs + (2 * a - 2 * n)))) • 1 ≠ 0
  · have := radialNorm_pos n (m.natAbs + (2 * a - 2 * n))
    --> this : 0 < radialNorm n (m.natAbs + (2 * a - 2 * n))
    refine smul_ne_zero hc.ne' (smul_ne_zero ?_ (smul_ne_zero ?_ one_ne_zero)) <;> positivity
  --> k : ℕ;  x✝ : k ∈ range (a + 1);  hk : k ≠ n
  --> ⊢ binomial 2 1 n k * solidCoeff m.natAbs (2 * a - 2 * n) (a - k) = 0
  · obtain hk | hk := hk.lt_or_gt
    --> hk : k < n
    · rw [solidCoeff, ite_eq_right (by omega), mul_zero]
    --> hk : n < k
    · rw [binomial_eq_zero _ _ _ _ hk, zero_mul]

/-- Three angular momenta that form a triangle of even perimeter really do couple, so we may
normalise their coefficients. -/
theorem IsTriad.gauntNorm_pos (h : IsTriad l₀ l₁ l₂) : 0 < gauntNorm l₀ l₁ l₂ := by
  obtain ⟨m₀, m₁, m₂, hm⟩ : ∃ m₀ m₁ m₂, gaunt l₀ l₁ l₂ m₀ m₁ m₂ ≠ 0 := by
    by_contra! zero
    --> zero : ∀ (m₀ m₁ m₂ : ℤ), gaunt l₀ l₁ l₂ m₀ m₁ m₂ = 0  ⊢ False
    have real (u : Space) (l : ℕ) (m : ℤ) : value u (solidHarmonic l m) =
        ∑ s ∈ ({1, -1} : Finset ℤ), harmonic l (s * m) u • ((1 + s * Complex.I) / 2) := by
      apply Complex.ext <;> simp [harmonic, ← conj_value_solidHarmonic] <;> ring
    refine h.average_ne_zero ?_
    --> ⊢ ∫ (u : Space), (value u) (solidHarmonic l₂ (-(↑l₀ - ↑l₁))) * (value u) (solidHarmonic l₀ ↑l₀ * solidHarmonic l₁ (-↑l₁)) ∂directions = 0
    simp only [mul_comm (value _ (solidHarmonic l₂ _)), map_mul]
    --> ⊢ ∫ (u : Space), (value u) (solidHarmonic l₀ ↑l₀) * (value u) (solidHarmonic l₁ (-↑l₁)) * … ∂directions = 0
    simp (disch := fun_prop) only [real, sum_mul, mul_sum, smul_mul_smul_comm, average_sum,
      integral_smul_const, ← gaunt.eq_1, zero, zero_smul, sum_const_zero]
  have := mt gaunt_eq_zero hm
  --> this : ¬(l₀ < m₀.natAbs ∨ l₁ < m₁.natAbs ∨ l₂ < m₂.natAbs)
  exact sum_pos' (fun _ _ => by positivity) ⟨m₀, by grind,
    sum_pos' (fun _ _ => by positivity)
      ⟨m₁, by grind, sum_pos' (fun _ _ => by positivity) ⟨m₂, by grind, by positivity⟩⟩⟩

/-- If one harmonic is constant, Gaunt's coefficient is the overlap of the other two. -/
theorem gaunt_zero (l₁ l₂ : ℕ) (m m' : ℤ) :
    gaunt 0 l₁ l₂ 0 m m' = if m.natAbs ≤ l₁ ∧ l₁ = l₂ ∧ m = m' then 1 else 0 := by
  obtain h | h := lt_or_ge l₁ m.natAbs
  --> h : l₁ < m.natAbs
  · rw [gaunt_eq_zero (by omega), ite_eq_right (by omega)]
  --> h : m.natAbs ≤ l₁
  · simp [gaunt, average_harmonic_mul h, h]

/-- Multiplying either of the first two harmonics by the cosine gives a recurrence relation. -/
theorem gaunt_succ (l₀ l₁ l₂ : ℕ) (m m' : ℤ) :
    gaunt (l₀ + 1) l₁ l₂ 0 m m' =
      (dipoleElement (l₁ + 1) m.natAbs * gaunt l₀ (l₁ + 1) l₂ 0 m m' +
        dipoleElement l₁ m.natAbs * gaunt l₀ (l₁ - 1) l₂ 0 m m' -
        dipoleElement l₀ 0 * gaunt (l₀ - 1) l₁ l₂ 0 m m') / dipoleElement (l₀ + 1) 0 := by
  rw [eq_div_iff (dipoleElement_pos l₀.succ_pos).ne', mul_comm]
  --> ⊢ dipoleElement l₀.succ 0 * gaunt (l₀ + 1) l₁ l₂ 0 m m' = … - …
  simp (disch := exact integrable_directions) only [gaunt, ← integral_const_mul, ← integral_add,
    ← integral_sub]
  --> ⊢ ∫ (a : Space), dipoleElement l₀.succ 0 * (harmonic (l₀ + 1) 0 a * harmonic l₁ m a * harmonic l₂ m' a) ∂directions = ∫ (a : Space), dipoleElement (l₁ + 1) m.natAbs * (harmonic l₀ 0 a * harmonic (l₁ + 1) m a * harmonic l₂ m' a) + dipoleElement l₁ m.natAbs * (harmonic l₀ 0 a * harmonic (l₁ - 1) m a * harmonic l₂ m' a) - dipoleElement l₀ 0 * (harmonic (l₀ - 1) 0 a * harmonic l₁ m a * harmonic l₂ m' a) ∂directions
  refine average_congr fun u hu => ?_
  --> u : Space;  hu : ‖u‖ = 1
  --> ⊢ dipoleElement l₀.succ 0 * (harmonic (l₀ + 1) 0 u * harmonic l₁ m u * harmonic l₂ m' u) = dipoleElement (l₁ + 1) m.natAbs * (harmonic l₀ 0 u * harmonic (l₁ + 1) m u * harmonic l₂ m' u) + dipoleElement l₁ m.natAbs * (harmonic l₀ 0 u * harmonic (l₁ - 1) m u * harmonic l₂ m' u) - dipoleElement l₀ 0 * (harmonic (l₀ - 1) 0 u * harmonic l₁ m u * harmonic l₂ m' u)
  have step (l : ℕ) (m : ℤ) : dipoleElement (l + 1) m.natAbs * harmonic (l + 1) m u =
      u 2 * harmonic l m u - dipoleElement l m.natAbs * harmonic (l - 1) m u := by
    have := congr(value u $(solidHarmonic_succ l m))
    --> this : (value u) (dipoleElement (l + 1) m.natAbs • solidHarmonic (l + 1) m) = (value u) (MvPolynomial.X 2 * solidHarmonic l m - dipoleElement l m.natAbs • (lengthSq * solidHarmonic (l - 1) m))
    simp [hu, components, Complex.ext_iff] at this
    --> this : dipoleElement (l + 1) m.natAbs * ((value u) (solidHarmonic (l + 1) m)).re = u.ofLp 2 * ((value u) (solidHarmonic l m)).re - dipoleElement l m.natAbs * ((value u) (solidHarmonic (l - 1) m)).re ∧ dipoleElement (l + 1) m.natAbs * ((value u) (solidHarmonic (l + 1) m)).im = u.ofLp 2 * ((value u) (solidHarmonic l m)).im - dipoleElement l m.natAbs * ((value u) (solidHarmonic (l - 1) m)).im
    unfold harmonic
    --> ⊢ dipoleElement (l + 1) m.natAbs * (((value u) (solidHarmonic (l + 1) m)).re + ((value u) (solidHarmonic (l + 1) m)).im) = u.ofLp 2 * (((value u) (solidHarmonic l m)).re + ((value u) (solidHarmonic l m)).im) - dipoleElement l m.natAbs * (((value u) (solidHarmonic (l - 1) m)).re + ((value u) (solidHarmonic (l - 1) m)).im)
    linear_combination this.1 + this.2
  have := step l₀ 0
  --> this : dipoleElement (l₀ + 1) (Int.natAbs 0) * harmonic (l₀ + 1) 0 u = u.ofLp 2 * harmonic l₀ 0 u - dipoleElement l₀ (Int.natAbs 0) * harmonic (l₀ - 1) 0 u
  rw [Int.natAbs_zero] at this
  --> this : dipoleElement (l₀ + 1) 0 * harmonic (l₀ + 1) 0 u = u.ofLp 2 * harmonic l₀ 0 u - dipoleElement l₀ 0 * harmonic (l₀ - 1) 0 u
  linear_combination harmonic l₂ m' u * (harmonic l₁ m u * this - harmonic l₀ 0 u * step l₁ m)

/-- A harmonic of helicity `0` conserves the helicity. -/
theorem gaunt_axial (l₀ l₁ l₂ : ℕ) (m m' : ℤ) :
    gaunt l₀ l₁ l₂ 0 m m' = if m = m' then gaunt l₀ l₁ l₂ 0 m.natAbs m.natAbs else 0 := by
  induction l₀ using Nat.case_strong_induction_on generalizing l₁ with
  --> ⊢ gaunt 0 l₁ l₂ 0 m m' = if m = m' then gaunt 0 l₁ l₂ 0 ↑m.natAbs ↑m.natAbs else 0
  | hz => grind [gaunt_zero]
  | hi l ih =>
    --> l : ℕ
    --> ih : ∀ m_1 ≤ l, ∀ (l₁ : ℕ), gaunt m_1 l₁ l₂ 0 m m' = if m = m' then gaunt m_1 l₁ l₂ 0 ↑m.natAbs ↑m.natAbs else 0
    --> ⊢ gaunt (l + 1) l₁ l₂ 0 m m' = if m = m' then gaunt (l + 1) l₁ l₂ 0 ↑m.natAbs ↑m.natAbs else 0
    simp only [gaunt_succ, ih l le_rfl, ih _ (l.sub_le 1), Int.natAbs_natCast]
    split_ifs <;> simp

/-! ### Normalised coefficients -/

/-- Wigner's 3j symbol, for our real harmonics. -/
def threeJ (l₀ l₁ l₂ : ℕ) (m₀ m₁ m₂ : ℤ) : ℝ := gaunt l₀ l₁ l₂ m₀ m₁ m₂ / √(gauntNorm l₀ l₁ l₂)

theorem threeJ_swap₀₁ (l₀ l₁ l₂ : ℕ) (m₀ m₁ m₂ : ℤ) :
    threeJ l₁ l₀ l₂ m₁ m₀ m₂ = threeJ l₀ l₁ l₂ m₀ m₁ m₂ := by
  rw [threeJ, gauntNorm, sum_comm]
  --> ⊢ gaunt l₁ l₀ l₂ m₁ m₀ m₂ / √(∑ y ∈ helicities l₀, ∑ x ∈ helicities l₁, ∑ m₂ ∈ helicities l₂, gaunt l₁ l₀ l₂ x y m₂ ^ 2) = threeJ l₀ l₁ l₂ m₀ m₁ m₂
  simp only [threeJ, gauntNorm, gaunt, mul_comm (harmonic l₁ _ _)]

theorem threeJ_swap₁₂ (l₀ l₁ l₂ : ℕ) (m₀ m₁ m₂ : ℤ) :
    threeJ l₀ l₂ l₁ m₀ m₂ m₁ = threeJ l₀ l₁ l₂ m₀ m₁ m₂ := by
  rw [threeJ, gauntNorm, sum_congr rfl fun _ _ => sum_comm]
  --> ⊢ gaunt l₀ l₂ l₁ m₀ m₂ m₁ / √(∑ x ∈ helicities l₀, ∑ y ∈ helicities l₁, ∑ x_1 ∈ helicities l₂, gaunt l₀ l₂ l₁ x x_1 y ^ 2) = threeJ l₀ l₁ l₂ m₀ m₁ m₂
  simp only [threeJ, gauntNorm, gaunt, mul_right_comm _ (harmonic l₂ _ _)]

/-- The orthogonality relation of the 3j symbols. -/
theorem IsTriad.sum_threeJ_mul (h : IsTriad l l₁ l₂) (hm : m.natAbs ≤ l) (l' : ℕ) (m' : ℤ) :
    ∑ m₁ ∈ helicities l₁, ∑ m₂ ∈ helicities l₂, threeJ l l₁ l₂ m m₁ m₂ * threeJ l' l₁ l₂ m' m₁ m₂ =
      if l = l' ∧ m = m' then (2 * l + 1 : ℝ)⁻¹ else 0 := by
  have := h.gauntNorm_pos
  --> this : 0 < gauntNorm l l₁ l₂
  simp only [threeJ, div_mul_div_comm, ← sum_div, sum_gaunt_mul_gaunt hm]
  --> ⊢ (if l = l' ∧ m = m' then gauntNorm l l₁ l₂ / (2 * ↑l + 1) else 0) / (√(gauntNorm l l₁ l₂) * √(gauntNorm l' l₁ l₂)) = …
  split_ifs with e
  --> e : l = l' ∧ m = m'
  --> ⊢ gauntNorm l l₁ l₂ / (2 * ↑l + 1) / (√(gauntNorm l l₁ l₂) * √(gauntNorm l' l₁ l₂)) = (2 * ↑l + 1)⁻¹
  · simp [← e.1, this.le, field]
  --> e : ¬(l = l' ∧ m = m')  ⊢ 0 / (√(gauntNorm l l₁ l₂) * √(gauntNorm l' l₁ l₂)) = 0
  · simp

theorem threeJ_zero (l₁ l₂ : ℕ) (m m' : ℤ) :
    threeJ 0 l₁ l₂ 0 m m' = if m.natAbs ≤ l₁ ∧ l₁ = l₂ ∧ m = m' then (√(2 * l₁ + 1))⁻¹ else 0 := by
  rw [threeJ, gaunt_zero]
  --> ⊢ (if m.natAbs ≤ l₁ ∧ l₁ = l₂ ∧ m = m' then 1 else 0) / √(gauntNorm 0 l₁ l₂) = …
  split_ifs with h
  --> h : m.natAbs ≤ l₁ ∧ l₁ = l₂ ∧ m = m'  ⊢ 1 / √(gauntNorm 0 l₁ l₂) = (√(2 * ↑l₁ + 1))⁻¹
  · simp [gauntNorm, gaunt_zero, ← h.2.1, ite_and, ← mem_helicities, -sum_boole]
  --> h : ¬(m.natAbs ≤ l₁ ∧ l₁ = l₂ ∧ m = m')  ⊢ 0 / √(gauntNorm 0 l₁ l₂) = 0
  · simp

/-- The coefficient of Clebsch and Gordan for the helicities `m` and `-m`, up to a sign. -/
def clebschGordan (l₀ l₁ l₂ m : ℕ) : ℝ := √(2 * l₀ + 1) * threeJ l₀ l₁ l₂ 0 m m

theorem clebschGordan_eq_zero {m : ℕ} (h : l₁ < m ∨ l₂ < m) : clebschGordan l₀ l₁ l₂ m = 0 := by
  rw [clebschGordan, threeJ, gaunt_eq_zero (by omega), zero_div, mul_zero]

theorem threeJ_axial (l₀ l₁ l₂ : ℕ) (m m' : ℤ) :
    √(2 * l₀ + 1) * threeJ l₀ l₁ l₂ 0 m m' =
      if m = m' then clebschGordan l₀ l₁ l₂ m.natAbs else 0 := by
  rw [threeJ, gaunt_axial, ite_div, mul_ite, zero_div, mul_zero, clebschGordan, threeJ]

theorem sum_gaunt_axial (l l' l₁ l₂ : ℕ) :
    ∑ m ∈ range (min l₁ l₂ + 1), degeneracy m * (gaunt l l₁ l₂ 0 m m * gaunt l' l₁ l₂ 0 m m) =
      if l = l' then gauntNorm l l₁ l₂ / (2 * l + 1) else 0 := by
  have := sum_gaunt_mul_gaunt (m := 0) l.zero_le l' l₁ l₂ 0
  --> this : ∑ m₁ ∈ helicities l₁, ∑ m₂ ∈ helicities l₂, gaunt l l₁ l₂ 0 m₁ m₂ * gaunt l' l₁ l₂ 0 m₁ m₂ = if l = l' ∧ 0 = 0 then gauntNorm l l₁ l₂ / (2 * ↑l + 1) else 0
  conv_lhs at this => enter [2, m, 2, m']; rw [gaunt_axial, gaunt_axial l']
  --> this : (∑ m ∈ helicities l₁, ∑ m' ∈ helicities l₂, (if m = m' then gaunt l l₁ l₂ 0 ↑m.natAbs ↑m.natAbs else 0) * if m = m' then gaunt l' l₁ l₂ 0 ↑m.natAbs ↑m.natAbs else 0) = …
  rw [← sum_helicities_natAbs, show helicities (min l₁ l₂) = helicities l₁ ∩ helicities l₂ by grind]
  --> ⊢ ∑ m ∈ helicities l₁ ∩ helicities l₂, gaunt l l₁ l₂ 0 ↑m.natAbs ↑m.natAbs * gaunt l' l₁ l₂ 0 ↑m.natAbs ↑m.natAbs = …
  simpa [-mem_helicities] using this

/-- The normalisation needs only the coefficients whose first helicity is zero. This is the formula
of the numerics. -/
theorem clebschGordan_eq (l₀ l₁ l₂ m : ℕ) :
    clebschGordan l₀ l₁ l₂ m = gaunt l₀ l₁ l₂ 0 m m /
      √(∑ k ∈ range (min l₁ l₂ + 1), degeneracy k * gaunt l₀ l₁ l₂ 0 k k ^ 2) := by
  simp only [sq, sum_gaunt_axial, ite_true, clebschGordan, threeJ]
  --> ⊢ √(2 * ↑l₀ + 1) * (gaunt l₀ l₁ l₂ 0 ↑m ↑m / √(gauntNorm l₀ l₁ l₂)) = gaunt l₀ l₁ l₂ 0 ↑m ↑m / √(gauntNorm l₀ l₁ l₂ / (2 * ↑l₀ + 1))
  rw [Real.sqrt_div' _ (by positivity), div_div_eq_mul_div]
  --> ⊢ … = gaunt l₀ l₁ l₂ 0 ↑m ↑m * √(2 * ↑l₀ + 1) / √(gauntNorm l₀ l₁ l₂)
  ring

/-- The coefficients of Clebsch and Gordan are orthonormal, if each `m > 0` also stands for `-m`. -/
theorem IsTriad.sum_clebschGordan_mul (h : IsTriad l l₁ l₂) (l' : ℕ) :
    ∑ m ∈ range (min l₁ l₂ + 1),
        degeneracy m * (clebschGordan l l₁ l₂ m * clebschGordan l' l₁ l₂ m) =
      if l = l' then 1 else 0 := by
  have : 0 < gauntNorm l l₁ l₂ / (2 * l + 1) := by positivity [h.gauntNorm_pos]
  simp only [clebschGordan_eq, div_mul_div_comm]
  --> ⊢ ∑ x ∈ range (min l₁ l₂ + 1), ↑(degeneracy x) * (gaunt l l₁ l₂ 0 ↑x ↑x * gaunt l' l₁ l₂ 0 ↑x ↑x / (√(∑ k ∈ range (min l₁ l₂ + 1), ↑(degeneracy k) * gaunt l l₁ l₂ 0 ↑k ↑k ^ 2) * √(∑ k ∈ range (min l₁ l₂ + 1), ↑(degeneracy k) * gaunt l' l₁ l₂ 0 ↑k ↑k ^ 2))) = if l = l' then 1 else 0
  simp only [← mul_div_assoc, ← sum_div, sq, sum_gaunt_axial, ite_true]
  --> ⊢ (if l = l' then gauntNorm l l₁ l₂ / (2 * ↑l + 1) else 0) / (√(gauntNorm l l₁ l₂ / (2 * ↑l + 1)) * √(gauntNorm l' l₁ l₂ / (2 * ↑l' + 1))) = if l = l' then 1 else 0
  split_ifs with e
  --> e : l = l'  ⊢ gauntNorm l l₁ l₂ / (2 * ↑l + 1) / … = 1
  · rw [← e, Real.mul_self_sqrt this.le, div_self this.ne']
  --> e : ¬l = l'  ⊢ 0 / (√(gauntNorm l l₁ l₂ / (2 * ↑l + 1)) * √(gauntNorm l' l₁ l₂ / (2 * ↑l' + 1))) = 0
  · rw [zero_div]

end Jellium.Oscillator

end

end Jellium.Math.Oscillator.Gaunt

section Jellium.Speed.Lets

/-!
# The inner tables of a long program

Lean sees an inner table as a `let`, which its kernels unfold whenever they compare two terms that
aren't identical. As each table reads the earlier ones many times, they might never finish. Even a
renamed bound variable is enough for that in nanoda, and the export renames some.

So before we touch such a program, we *freeze* its `let`s into calls of a function. Then we can
replace them, one at a time, by definitions that we have proved things about.

This file and `Speed.Same` contain only tactics. They produce ordinary proofs, which the kernels
check, so a reader can skip both.
-/

open Lean Meta

namespace Jellium.Speed

/-- A `let` that the kernels don't unfold unasked. -/
def Let (α β : Type) (value : α) (rest : α → β) : β := rest value

/-- Substitutes a name of our choice for the value of a frozen `let`. -/
theorem Let.eq {α β : Type} {value : α} {rest : α → β} (name : α) (same : value = name) :
    Let α β value rest = rest name := congrArg rest same

theorem eq_Let : (fun _ _ value rest => rest value) = Let := rfl

/-- The value of the `let` with this name, among those at the top of a function. -/
def valueOf (name : Name) : Expr → Option Expr
  | .letE x _ value rest _ => if x == name then value else valueOf name rest
  | .lam _ _ rest _ => valueOf name rest
  | _ => none

/-- Puts a variable in the place of `Let`, for the outermost `let`s that the pattern has too. -/
def vacate (pattern type : Expr) (index : ℕ) : Expr → Expr
  | .lam x α rest style => .lam x α (vacate pattern type.bindingBody! (index + 1) rest) style
  | mkApp4 head@(.const ``Let _) α β value (.lam x _ rest _) =>
    mkApp4 head α β (vacate (valueOf x pattern).get! α index value)
      (.lam x α (vacate pattern β (index + 1) rest) .default)
  | .letE x α value rest style =>
    let rest := vacate pattern type (index + 1) rest
    if (valueOf x pattern).isSome then mkApp4 (.bvar index) α type value (.lam x α rest .default)
    else .letE x α value rest style
  | e => e

/-- A proof that `e` equals its frozen form. Each step converts one level, and leaves the values as
they are, so that both sides reduce to the very same term. -/
partial def freeze (pattern e : Expr) : MetaM Expr := do
  let body := vacate pattern (← inferType e) 0 e
  unless body.hasLooseBVars do return ← mkEqRefl e
  let next := body.instantiate1 (mkConst ``Let)
  let f := Expr.lam `bind (← inferType (mkConst ``Let)) body .default
  let step ← mkAuxLemma [] (← mkEq e next) (← mkCongrArg f (mkConst ``eq_Let))
  mkEqTrans (mkConst step) (← freeze pattern next)

/-- The pattern with the `let`s of a function, and of its inner functions with these names. -/
def outline (names : Array Name) : Expr → Expr
  | .letE x α value rest style =>
    .letE x α (if x ∈ names then outline names value else α) (outline names rest) style
  | .lam _ _ rest _ => outline names rest
  | e => e

/-- `frozen% f g h` is the definition of `f`, with its `let`s frozen, and also those of its inner
functions `g` and `h`. -/
elab "frozen% " f:ident inner:ident* : term => do
  let f ← getConstInfo (← realizeGlobalConstNoOverload f)
  let proof ← freeze (outline (inner.map (·.getId)) f.value!) f.value!
  mkExpectedTypeHint proof (← mkEq (mkConst f.name) (← inferType proof).appArg!)

/-- `name_tables s, t` replaces the next two `Let`s by `s` and `t`, which must unfold to the same.
With `_`, it just substitutes the value. -/
elab "name_tables " names:term,+ place:(Parser.Tactic.location)? : tactic =>
  names.getElems.forM fun name : Term => do
    Elab.Tactic.evalTactic <| ← if name matches `(_) then `(tactic| rewrite [Let] $[$place]?)
      else `(tactic| (rewrite [Let.eq $name ?same] $[$place]?; case same => rfl))

end Jellium.Speed

end Jellium.Speed.Lets

section Jellium.Speed.Same

/-!
# Two programs that compute the same

The checker doesn't run our longest functions as we wrote them, but generated copies with fewer
operations. Nobody needs to read those, because the tactic `same_program` proves each equal to its
original.

The two have the same inner tables, which we compare one by one. Everything else is substituted, and
simplified by the rules that the generator uses. Written out, the result would be astronomically
long, but Lean stores each subterm only once. The kernels might get lost in it, so we give them
every step, except those that reduce the very head of a term.
-/

open Lean Meta

namespace Jellium.Speed

/-! ### The rules -/

open scoped Classical in
/-- Unlike `if`, this is an ordinary function of its test. -/
noncomputable def pick (α : Type) (P : Prop) (a b : α) : α := if P then a else b

/-- Unlike a bounded `∀`, this is an ordinary function of its range and its predicate. -/
def Every (n : ℕ) (P : ℕ → Prop) : Prop := ∀ i < n, P i

/-- The rules, in the order in which we try them. Their conditions make `m` and `n` literals. -/
structure Rules : Prop where
  ite_eq (α : Type) P (_ : Decidable P) (a b : α) : (if P then a else b) = pick α P a b
  pick_true α a b : pick α True a b = a
  pick_false α a b : pick α False a b = b
  pick_min x y : pick ℕ (x ≤ y) x y = min x y
  pick_max x y : pick ℕ (x ≤ y) y x = max x y
  sum_zero (f : ℕ → ℕ) : (Finset.range 0).sum f = 0
  sum_succ (f : ℕ → ℕ) n :
    0 < n ∧ n ≤ 32 → (Finset.range n).sum f = (Finset.range (n - 1)).sum f + f (n - 1)
  pow_one (x : ℕ) : x ^ 1 = x
  pow_two (x : ℕ) : x ^ 2 = x * x
  add_add (x m n : ℕ) : m + n < 2 ^ 64 → x + m + n = x + (m + n)
  sub_sub (x m n : ℕ) : m + n < 2 ^ 64 → x - m - n = x - (m + n)
  sub_add (x y z : ℕ) : x - (y + z) = x - y - z
  div_div (x m n : ℕ) : m * n < 2 ^ 64 → x / m / n = x / (m * n)
  small_mod (x n : ℕ) : x < n → x % n = x
  small_div (x n : ℕ) : x < n → x / n = 0
  low_lane (x y m n : ℕ) : 0 < n ∧ n ∣ m → (x + m * y) % n = x % n
  high_lane (x y m n : ℕ) : m ∣ n → x < m → (x + m * y) / n = y / (n / m)
  mod_lt (x m n : ℕ) : 0 < m ∧ m ≤ n → x % m < n
  min_lt (x y n : ℕ) : y < n → min x y < n
  sub_lt (x y n : ℕ) : x < n → x - y < n
  div_lt (x m n : ℕ) : x < m * n → x / m < n

/-- The rules hold for all natural numbers. The bounds `32` and `2 ^ 64` only say when we use
them. -/
theorem rules : Rules := by
  constructor
  case sum_zero => exact fun _ => rfl
  case sum_succ => exact fun f (_ + 1) _ => Finset.sum_range_succ f _
  case div_div => exact fun _ _ _ _ => Nat.div_div_eq_div_mul ..
  case low_lane =>
    --> ⊢ ∀ (x y m n : ℕ), 0 < n ∧ n ∣ m → (x + m * y) % n = x % n
    rintro x y _ n ⟨-, k, rfl⟩
    --> x y n k : ℕ  ⊢ (x + n * k * y) % n = x % n
    simp [mul_assoc]
  case high_lane =>
    --> ⊢ ∀ (x y m n : ℕ), m ∣ n → x < m → (x + m * y) / n = y / (n / m)
    rintro x y m _ ⟨k, rfl⟩ lt
    --> x y m k : ℕ;  lt : x < m  ⊢ (x + m * y) / (m * k) = y / (m * k / m)
    simp [← Nat.div_div_eq_div_mul, Nat.add_mul_div_left, lt.pos, Nat.div_eq_of_lt lt]
  case mod_lt => exact fun x _ _ h => (x.mod_lt h.1).trans_le h.2
  case div_lt => exact fun _ _ _ => Nat.div_lt_of_lt_mul
  case small_div => exact fun _ _ => Nat.div_eq_of_lt
  --> ⊢ ∀ (α : Type) (P : Prop) (x : Decidable P) (a b : α), (if P then a else b) = pick α P a b
  all_goals grind [pick, Nat.mod_eq_of_lt]

/-- Lemmas about zero, one, truth and falsehood, which we try before the `Rules`. -/
def trivialities : Array Name :=
  #[``Nat.add_zero, ``Nat.zero_add, ``Nat.sub_zero, ``Nat.zero_sub,
    ``Nat.mul_zero, ``Nat.zero_mul, ``Nat.mul_one, ``Nat.one_mul, ``Nat.div_one, ``Nat.min_self,
    ``Nat.max_self, ``true_and, ``and_true, ``false_and, ``and_false, ``true_or, ``or_true,
    ``false_or, ``or_false, ``not_true_eq_false, ``not_false_eq_true]

/-! ### Explicit proofs of equations -/

/-- Two terms, and a proof that they are equal. It may be left out if reducing the head shows it. -/
structure Step where
  (left right : Expr)
  reason : Option Expr := none

namespace Step

/-- The proof, even if it was left out. -/
def proof (s : Step) : MetaM Expr := s.reason.getDM (mkEqRefl s.right)

/-- `a = b` gives `b = a`. -/
def symm (s : Step) : MetaM Step :=
  return ⟨s.right, s.left,
    s.reason.map (mkApp4 (.const ``Eq.symm [1]) (← inferType s.left) s.left s.right)⟩

/-- `a = b` and `b = c` give `a = c`. -/
def trans (s t : Step) : MetaM Step := do
  let (some p, some q) := (s.reason, t.reason) | return ⟨s.left, t.right, s.reason <|> t.reason⟩
  return ⟨s.left, t.right,
    mkApp6 (.const ``Eq.trans [1]) (← inferType s.left) s.left s.right t.right p q⟩

/-- `f = g` and `a = b` give `f a = g b`. -/
def app (f a : Step) : MetaM Step := do
  let left := f.left.app a.left
  if f.left == f.right && a.left == a.right then return ⟨left, left, none⟩
  let .forallE _ α β _ ← inferType f.left | failure
  return ⟨left, f.right.app a.right,
    mkApp8 (.const ``congr [1, 1]) α β f.left f.right a.left a.right (← f.proof) (← a.proof)⟩

/-- A step for every value of the variable `x` gives one between functions. -/
def abstract (s : Step) (x : Expr) : MetaM Step := do
  let close := mkLambdaFVars #[x]
  let (f, g) := (← close s.left, ← close s.right)
  return ⟨f, g, mkApp5 (.const ``funext [1, 1]) (← inferType x) (← close (← inferType s.left)) f g
    (← close (← s.proof))⟩

/-- Makes the step a theorem of its own, so that the kernels needn't carry its proof around. -/
def apart (s : Step) : MetaM Step := do
  let (claim, proof) := (← mkEq s.left s.right, ← s.proof)
  let xs := (collectFVars {} (claim.app proof)).fvarIds.map mkFVar
  let name ← mkAuxLemma [] (← mkForallFVars xs claim) (← mkLambdaFVars xs proof)
  return { s with reason := mkAppN (mkConst name) xs }

end Step

/-! ### Simplification -/

/-- We know some theorems about each function, and remember every result. -/
abbrev Simplifier := ReaderT (NameMap (Array Expr)) (MonadCacheT Expr Step MetaM)

/-- What a theorem is about: the left side of an equation, or else its whole conclusion. -/
def subject (claim : Expr) : Expr := claim.getForallBody.eq?.elim claim.getForallBody (·.2.1)

/-- The values for its variables that turn a pattern into the term. -/
def fit (values : List (ℕ × Expr)) : Expr → Expr → Option (List (ℕ × Expr))
  | .bvar i, e => if (values.lookup i).all (· == e) then (i, e) :: values else none
  | .app f a, .app g b => do fit (← fit values a b) f g
  | pattern, e => if pattern == e then values else none

/-- Whether a term is made of literal natural numbers only. -/
def isLiteral (e : Expr) : Bool :=
  !e.hasFVar && (e.find? fun x => x.isLambda || x.constName.getRoot ∈ [`Numerics, `Real]).isNone

/-- A proof of a test on literals, if it holds. -/
def decided (test : Expr) : MetaM (Option Expr) := do
  if (← whnfD (← mkDecide test)).isConstOf ``true then mkDecideProof test else pure none

/-- The conclusion and the proof of the first theorem that applies to a term. -/
partial def lookUp (e : Expr) (equation : Bool) : Simplifier (Option (Expr × Expr)) := do
  ((← read).getD e.getAppFn.constName #[]).findSomeM? fun proof => do
    let mut (claim, proof) := (← inferType proof, proof)
    unless claim.getForallBody.isEq == equation do return none
    let some values := fit [] (subject claim) e | return none
    while claim.isForall do
      let P := claim.bindingDomain!
      let some x ← if let some x := values.lookup (claim.getNumHeadForalls - 1) then pure (some x)
        else if isLiteral P then decided P else pure ((← lookUp P false).map (·.2)) | return none
      (claim, proof) := (claim.bindingBody!.instantiate1 x, proof.app x)
    return (claim, proof)

/-- Substitutes variables, evaluates literals, and applies the theorems. -/
partial def simplify (e : Expr) : Simplifier Step := checkCache e fun _ => do
  let after (s : Step) : Simplifier Step := do s.trans (← simplify s.right)
  let rewrite (s : Step) (otherwise : Simplifier Step) : Simplifier Step := do
    let some (claim, proof) ← lookUp s.right true | otherwise
    after (← s.trans ⟨s.right, claim.appArg!, proof⟩)
  let same (x : Expr) : Step := ⟨x, x, none⟩
  if e.isLet || e.isHeadBetaTarget then return ← after ⟨e, (expandLet e #[]).headBeta, none⟩
  match e with
  | mkApp3 (.const ``OfNat.ofNat _) α (.lit (.natVal n)) _ => return ⟨e, ← mkNumeral α n, none⟩
  | .lam x α body _ => withLocalDeclD x α fun x => do (← simplify (body.instantiate1 x)).abstract x
  | .forallE i α (.forallE _ (.app _ n) P _) _ =>
    after ⟨e, mkApp2 (mkConst ``Every) n (.lam i α (P.lowerLooseBVars 1 1) .default), none⟩
  | .app f a =>
    -- We look at a test before its branches, and at the size of a sum before its term.
    let early : Option Step ← match f with
      | .app test@(mkApp2 (.const ``pick _) _ _) b =>
        (← (← simplify test).app (same b)).app (same a)
      | mkApp4 (.const ``Finset.sum _) .. => (← simplify f).app (same a)
      | _ => pure (if e.isAppOf ``ite then same e else none)
    early.elim id rewrite do
      let s ← (← simplify f).app (← simplify a)
      if isLiteral s.right && s.right.appArg!.nat?.isSome then
        if (← inferType e) == Nat.mkType && 3 < e.getAppNumArgs then
          let value := mkNatLit (← whnfD s.right).rawNatLit?.get!
          return ← s.trans ⟨s.right, value, ← mkEqRefl value⟩
        if ← isProp e then
          if let some h ← decided s.right then
            return ← s.trans ⟨s.right, mkConst ``True, ← mkEqTrue h⟩
          return ← s.trans ⟨s.right, mkConst ``False, ← mkEqFalse (← mkDecideProof (mkNot s.right))⟩
      rewrite s (pure s)
  | _ => rewrite (same e) (pure (same e))

/-! ### The comparison -/

/-- Where two terms differ. -/
def difference : Expr → Expr → MessageData
  | .lam _ _ a _, .lam _ _ b _ => difference a b
  | .app f a, .app g b =>
    if f.getAppFn != g.getAppFn then m!"{indentExpr (f.app a)}{indentExpr (g.app b)}"
    else if f == g then difference a b else difference f g
  | a, b => m!"{indentExpr a}{indentExpr b}"

/-- Shows that two frozen definitions with this name are equal. In the result, they have lost the
`let`s that they don't share. -/
partial def compare (name : Name) (fast plain : Expr) : Simplifier Step := do
  match expandLet fast #[], expandLet plain #[] with
  | .lam _ α a _, .lam x _ b _ =>
    withLocalDeclD x α fun x => do (← compare name (a.instantiate1 x) (b.instantiate1 x)).abstract x
  | mkApp2 head@(mkApp2 (.const ``Let _) _ _) v a, mkApp2 _ w b =>
    let value ← Step.apart { ← compare a.bindingName! v w with left := v, right := w }
    (← Step.app ⟨head, head, none⟩ value).app (← compare name a b)
  | _, _ =>
    let (s, t) := (← simplify fast, ← simplify plain)
    unless s.right == t.right do
      throwError "The two versions of {name} differ:{difference s.right t.right}"
    (← s.trans (← t.symm)).apart

/-- From a name to its value. If that is a number, the kernels would try to compute it. So we wrap
it in an identity function, which they unfold at the very same moment as the name. -/
def unfolding (f : Name) : MetaM Step := do
  let info ← getConstInfoDefn f
  if info.value.isLambda then return ⟨mkConst f, info.value, none⟩
  withLocalDeclD `x info.type fun x => do
    let (name, value) := (← mkAuxDeclName `_id, ← mkLambdaFVars #[x] x)
    addDecl (.defnDecl { info with name, value, type := ← inferType value, all := [name] })
    let same ← Step.apart ⟨.app (mkConst name) x, x, none⟩
    Step.apart ⟨mkConst f, info.value, (← same.proof).replaceFVar x info.value⟩

/-- Shows that a top-level function equals its copy, after doing so for the copies that it calls.
Their names have this prefix. -/
partial def identify (mark : String) (fast plain : Name) : Simplifier Step :=
  checkCache (mkConst fast) fun _ => do
    let (s, t) := (← unfolding fast, ← unfolding plain)
    for f in s.right.getUsedConstants.filter (·.getPrefix == `Numerics) do
      if let some g := f.toString.dropPrefix? mark then
        discard (identify mark f (.str `Numerics g.toString))
    let (p, q) := (← freeze t.right s.right, ← freeze s.right t.right)
    let (a, b) := ((← inferType p).appArg!, (← inferType q).appArg!)
    let same ← Step.apart { ← compare plain a b with left := a, right := b }
    let values ← mkEqTrans (← mkEqTrans p (← same.proof)) (← mkEqSymm q)
    (← (← s.trans ⟨s.right, t.right, values⟩).trans (← t.symm)).apart

/-- The equation that defines a number or a function. -/
def equation (f : Name) : MetaM Expr := do
  (← unfolding f).reason.getDM (return mkConst (← getUnfoldEqnFor? f true).get!)

/-- Proves `fast = plain`, if the first is a generated copy of the second. -/
elab "same_program" : tactic => Elab.Tactic.liftMetaFinishingTactic fun goal => do
  let some (_, .const fast _, .const plain _) := (← goal.getType).eq? | failure
  let inlined := (← getConstInfo (fast.appendAfter "_inlined")).value!.getUsedConstants
  let equations ← (inlined.filter (·.getPrefix == `Numerics)).mapM equation
  let ours ← (getStructureFields (← getEnv) ``Rules).mapM (mkProjection (mkConst ``rules))
  let mut theorems : NameMap (Array Expr) := {}
  for h in equations ++ trivialities.map mkConst ++ ours do
    theorems := theorems.alter (subject (← inferType h)).getAppFn.constName (·.getD #[] |>.push h)
  goal.assign (← (← (identify s!"{fast}_" fast plain theorems).run).proof)

end Jellium.Speed

end Jellium.Speed.Same

/-!
----------------------------------------------------------------------------------------------------
# Chapter 2. Jellium

`IsLowerBound` is the claim of Problem.lean, for any cell and any polarisation.

* `Jellium.Model`: Jellium with any cell and any polarisation
* `Jellium.Region`: The region filled by the positive charge
* `Jellium.SpinFraction`: A rational fraction of up spins
-/

section Jellium.Model

/-!
# Jellium with any cell and any polarisation

In jellium, `n ^ 3` electrons move in all of space, and a rigid, uniform positive charge fills
`n × n × n` cells. `Problem.lean` fixes the three edges of a cell and the number of up spins. Here
both are parameters, so that our theorems hold at every density. Lengths are in bohr, and energies
in hartree.

`IsLowerBound e up b` is then the problem's `Claim b`. Its negation makes `b` an upper bound: it
says that there are arbitrarily large systems with a state of less energy per electron.
-/

open MeasureTheory

namespace Jellium

variable (e : Fin 3 → Space)

/-- The volume of the cell with edges `e`, which holds one electron. -/
noncomputable def cellVolume : ℝ := |Matrix.det (Matrix.of fun i j => e i j)|

/-- The electric potential at `r` of the positive charge in `n` cells along each edge. -/
noncomputable def backgroundPotential (n : ℕ) (r : Space) : ℝ :=
  ∫ t in Set.Icc (0 : Fin 3 → ℝ) (fun _ => n), 1 / ‖r - ∑ k, t k • e k‖

/-- The Coulomb energy of the positive charge with itself. -/
noncomputable def backgroundEnergy (n : ℕ) : ℝ :=
  (∫ t in Set.Icc (0 : Fin 3 → ℝ) (fun _ => n), backgroundPotential e n (∑ k, t k • e k)) / 2

/-- The whole Coulomb energy, of the electrons at `x` and of the positive charge. -/
noncomputable def potential {N : ℕ} (n : ℕ) (x : Fin N → Space) : ℝ :=
  (∑ i, ∑ j ∈ Finset.Iio i, 1 / ‖x i - x j‖) - (∑ i, backgroundPotential e n (x i)) +
    backgroundEnergy e n

/-- At every large enough size `n`, every state of `n ^ 3` electrons, `up n` of them with spin up,
has an energy per electron of at least `bound`. -/
def IsLowerBound (up : ℕ → ℕ) (bound : ℝ) : Prop :=
  ∀ᶠ n : ℕ in Filter.atTop, ∀ ψ, IsState (n ^ 3) (up n) ψ → n ^ 3 * bound ≤ energy (potential e n) ψ

theorem IsLowerBound.mono {e : Fin 3 → Space} {up : ℕ → ℕ} {a b : ℝ} (h : IsLowerBound e up b)
    (hab : a ≤ b) : IsLowerBound e up a :=
  Filter.Eventually.mono h fun _ hn ψ hψ => le_trans (by gcongr) (hn ψ hψ)

end Jellium

end Jellium.Model

section Jellium.Region

/-!
# The region filled by the positive charge

The background of `n ^ 3` cells is the uniform density `1 / cellVolume e` on a parallelepiped,
`region e n`. We write its potential and its energy as integrals over space, and show that all the
Coulomb integrals in the energy of a state converge.
-/

open MeasureTheory Set Metric

namespace Jellium

section Region

variable (e : Fin 3 → Space) (n : ℕ)

/-- The parallelepiped made of `n` cells along each edge. -/
def region : Set Space := (fun t : Fin 3 → ℝ => ∑ k, t k • e k) '' Icc 0 fun _ => n

theorem isCompact_region : IsCompact (region e n) := isCompact_Icc.image (by fun_prop)

theorem measurableSet_region : MeasurableSet (region e n) := (isCompact_region e n).measurableSet

theorem volume_region_ne_top : volume (region e n) ≠ ⊤ := (isCompact_region e n).measure_ne_top

theorem backgroundPotential_nonneg (r : Space) : 0 ≤ backgroundPotential e n r :=
  integral_nonneg fun _ => by positivity

@[fun_prop]
theorem measurable_backgroundPotential : Measurable (backgroundPotential e n) :=
  (StronglyMeasurable.integral_prod_right (Measurable.stronglyMeasurable (by fun_prop))).measurable

variable {e} (he : 0 < cellVolume e)
include he

/-! ### From the coordinates of the cells to space -/

omit he in
theorem sum_smul_edges_eq (t : Fin 3 → ℝ) :
    ∑ k, t k • e k = WithLp.toLp 2 ((Matrix.of fun i j => e i j).transpose.toLin' t) := by
  ext j
  --> j : Fin 3  ⊢ (∑ k, t k • e k).ofLp j = (WithLp.toLp 2 …).ofLp j
  simp [Matrix.mulVec, dotProduct, mul_comm]

theorem measurableEmbedding_sum_smul_edges :
    MeasurableEmbedding fun t : Fin 3 → ℝ => ∑ k, t k • e k := by
  refine Continuous.measurableEmbedding (by fun_prop) ?_
  --> ⊢ Function.Injective fun t => ∑ k, t k • e k
  simp_rw [sum_smul_edges_eq]
  --> ⊢ Function.Injective fun t => WithLp.toLp 2 ((Matrix.toLin' (Matrix.of fun i j => (e i).ofLp j).transpose) t)
  refine (WithLp.toLp_injective 2).comp (Matrix.mulVec_injective_of_isUnit ?_)
  --> ⊢ IsUnit (Matrix.of fun i j => (e i).ofLp j).transpose
  simpa [Matrix.isUnit_iff_isUnit_det, cellVolume] using he

/-- Unit density in the coordinates of the cell is the density `1 / cellVolume e` in space. -/
theorem measurePreserving_sum_smul_edges :
    MeasurePreserving (fun t : Fin 3 → ℝ => ∑ k, t k • e k) volume
      (ENNReal.ofReal (1 / cellVolume e) • volume) := by
  simp_rw [sum_smul_edges_eq]
  --> ⊢ MeasurePreserving (fun t => WithLp.toLp 2 ((Matrix.toLin' (Matrix.of fun i j => (e i).ofLp j).transpose) t)) volume …
  refine ((PiLp.volume_preserving_toLp _).smul_measure _).comp
    ⟨(LinearMap.continuous_of_finiteDimensional _).measurable, ?_⟩
  --> ⊢ Measure.map (⇑…) volume = ENNReal.ofReal (1 / cellVolume e) • volume
  rw [Real.map_matrix_volume_pi_eq_smul_volume_pi (by simpa [cellVolume] using he)]
  --> ⊢ ENNReal.ofReal |….det⁻¹| • volume = …
  simp [cellVolume]

/-- An integral over the coordinates of the cells, as an integral over the region. -/
theorem integral_Icc_comp_sum_smul_edges (f : Space → ℝ) :
    ∫ t in Icc (0 : Fin 3 → ℝ) (fun _ => n), f (∑ k, t k • e k) =
      1 / cellVolume e * ∫ y in region e n, f y := by
  rw [← (measurePreserving_sum_smul_edges he).setIntegral_image_emb
    (measurableEmbedding_sum_smul_edges he)]
  --> ⊢ ∫ (y : Space) in (fun t => ∑ k, t k • e k) '' Icc 0 fun x => ↑n, f y ∂ENNReal.ofReal (1 / cellVolume e) • volume = …
  simp [region, he.le]

/-- The region consists of `n³` cells. -/
theorem volume_real_region : volume.real (region e n) = n ^ 3 * cellVolume e := by
  have h := integral_Icc_comp_sum_smul_edges n he fun _ => 1
  --> h : ∫ (t : Fin 3 → ℝ) in Icc 0 fun x => ↑n, 1 = 1 / cellVolume e * ∫ (y : Space) in region e n, 1
  have h1 : volume.real (Icc (0 : Fin 3 → ℝ) fun _ => n) = n ^ 3 := by
    simp [Measure.real, Real.volume_Icc_pi]
  --> h1 : volume.real (Icc 0 fun x => ↑n) = ↑n ^ 3
  simp only [setIntegral_const, h1, smul_eq_mul, mul_one] at h
  --> h : ↑n ^ 3 = 1 / cellVolume e * volume.real (region e n)
  rw [h]
  --> ⊢ volume.real (region e n) = 1 / cellVolume e * volume.real (region e n) * cellVolume e
  field_simp

theorem volume_region : volume (region e n) = .ofReal (n ^ 3 * cellVolume e) := by
  rw [← volume_real_region n he, ofReal_measureReal (volume_region_ne_top e n)]

theorem backgroundPotential_eq (r : Space) :
    backgroundPotential e n r = 1 / cellVolume e * ∫ y in region e n, 1 / ‖r - y‖ :=
  integral_Icc_comp_sum_smul_edges n he fun y => 1 / ‖r - y‖

/-- The self-energy of the background, as an integral over the region. -/
theorem backgroundEnergy_eq :
    backgroundEnergy e n =
      (1 / cellVolume e) ^ 2 / 2 * ∫ r in region e n, ∫ y in region e n, 1 / ‖r - y‖ := by
  simp_rw [backgroundEnergy, integral_Icc_comp_sum_smul_edges n he, backgroundPotential_eq n he,
    integral_const_mul]
  --> ⊢ 1 / cellVolume e * (1 / cellVolume e * ∫ (a : Space) (y : Space) in region e n, 1 / ‖a - y‖) / 2 = (1 / cellVolume e) ^ 2 / 2 * ∫ (a : Space) (y : Space) in region e n, 1 / ‖a - y‖
  ring

/-! ### The integrals converge -/

theorem exists_backgroundPotential_le : ∃ C, ∀ r, backgroundPotential e n r ≤ C := by
  obtain ⟨C, hC⟩ := exists_setIntegral_one_div_norm_sub_le (volume_region_ne_top e n)
  --> C : ℝ;  hC : ∀ (r : Space), ∫ (y : Space) in region e n, 1 / ‖r - y‖ ≤ C
  exact ⟨1 / cellVolume e * C, fun r => by grw [backgroundPotential_eq n he, hC]⟩

variable {N : ℕ} {f : (Fin N → Space) → ℝ}

theorem integrable_backgroundPotential_mul (i : Fin N) (hf : Integrable f) :
    Integrable fun x => backgroundPotential e n (x i) * f x := by
  obtain ⟨C, hC⟩ := exists_backgroundPotential_le n he
  --> C : ℝ;  hC : ∀ (r : Space), backgroundPotential e n r ≤ C
  exact hf.bdd_mul (c := C) (Measurable.aestronglyMeasurable (by fun_prop))
    (.of_forall fun x => (Real.norm_of_nonneg (backgroundPotential_nonneg ..)).trans_le (hC _))

/-- The potential energy of a state converges. -/
theorem integrable_potential_mul (hf : Continuous f) (hs : HasCompactSupport f) :
    Integrable fun x => potential e n x * f x := by
  have hi : Integrable f := hf.integrable_of_hasCompactSupport hs
  simp_rw [potential, add_mul, sub_mul, Finset.sum_mul]
  --> ⊢ Integrable (fun x => ∑ x_1, ∑ i < x_1, 1 / ‖x x_1 - x i‖ * f x - ∑ i, backgroundPotential e n (x i) * f x + backgroundEnergy e n * f x) volume
  exact ((integrable_finsetSum _ fun i _ =>
    integrable_finsetSum _ fun j _ => integrable_one_div_norm_sub_apply_mul i j hf hs).sub
    (integrable_finsetSum _ fun i _ => integrable_backgroundPotential_mul n he i hi)).add
    (hi.const_mul _)

end Region

end Jellium

end Jellium.Region

section Jellium.SpinFraction

/-!
# A rational fraction of up spins

A problem with a partial polarisation has `p * n ^ 3 / q` up spins, rounded down. Our bounds depend
only on the limit of their fraction.
-/

open Filter Topology

namespace Jellium

/-- Rounding the number of up spins doesn't change their fraction in the limit. -/
theorem tendsto_spinFraction (p q : ℕ) {up : ℕ → ℕ} {x : ℝ} (h : ∀ n, up n = p * n ^ 3 / q)
    (hx : x = p / q) : Tendsto (fun n => (up n : ℝ) / n ^ 3) atTop (𝓝 x) := by
  refine ((tendsto_nat_floor_mul_div_atTop (a := x) (by rw [hx]; positivity)).comp
    ((tendsto_pow_atTop three_ne_zero).comp tendsto_natCast_atTop_atTop)).congr fun n => ?_
  --> n : ℕ  ⊢ ((fun x_1 => ↑⌊x * x_1⌋₊ / x_1) ∘ (fun x => x ^ 3) ∘ Nat.cast) n = ↑(up n) / ↑n ^ 3
  rw [h, ← Nat.floor_div_eq_div (K := ℝ)]
  --> ⊢ ((fun x_1 => ↑⌊x * x_1⌋₊ / x_1) ∘ (fun x => x ^ 3) ∘ Nat.cast) n = ↑⌊↑(p * n ^ 3) / ↑q⌋₊ / ↑n ^ 3
  simp [hx, div_mul_eq_mul_div]

end Jellium

end Jellium.SpinFraction

/-!
----------------------------------------------------------------------------------------------------
# Chapter 3. Upper bounds from periodic states

`not_isLowerBound_of_periodic` cuts a periodic trial state off with a smooth window, which turns it
into states of the problem.

* `Upper.Lattice`: The lattice of periods
* `Upper.Spin`: Wave functions with spin
* `Upper.Window`: Smooth windows
* `Upper.Autocorrelation`: Coulomb integrals of a window
* `Upper.Periodic`: Periodic states
* `Upper.Variational`: The variational principle for complex wave functions with spin
* `Upper.Tiling`: Upper bounds from periodic states
* `Upper.FermiSea`: The Fermi sea on the torus
* `Upper.FermiBall`: Integrals over the Fermi ball
* `Upper.PlaneWaves`: Slater determinants of plane waves
* `Upper.HartreeFock`: The Hartree-Fock upper bound
* `Upper.Scaling`: Changing the unit of length
* `Upper.FourierSeries`: Fourier series on the torus
-/

section Jellium.Upper.Lattice

/-!
# The lattice of periods

Space is cut into the cells of the lattice spanned by the vectors `L • e k`. So an integral over
space is the integral over one cell of a sum over the lattice.

The files of this folder turn a trial state on a torus into an upper bound. `Periodic` defines such
states, `Window` constructs a smooth cutoff, and `Tiling` puts their product into the principle of
`Variational`. `FermiSea`, `FermiBall` and `PlaneWaves` describe the free gas.

The edges `e k` may be skew. With `L = n`, a cell is the region of the background, and with the dual
edges we get the lattice of momenta.

## Main statement

* `integral_eq_setIntegral_region_tsum` folds space into one period.
-/

open MeasureTheory Set
open scoped Shortcuts RealInnerProductSpace

namespace Jellium

variable (e : Fin 3 → Space)

/-- The basis dual to the edges: `⟪dualEdge e k, x⟫` is the coordinate of `x` along `e k`. -/
noncomputable def dualEdge (k : Fin 3) : Space :=
  .toLp 2 fun j => (Matrix.of fun i j => e i j)⁻¹ j k

/-- The point with indices `m` of the lattice spanned by the vectors `L • e k`. -/
noncomputable def latticeVector (L : ℝ) : (Fin 3 → ℤ) →+ Space :=
  .mk' (fun m => ∑ k, (L * m k) • e k) fun _ _ => by
    --> ⊢ ∑ k, (L * ↑((x✝¹ + x✝) k)) • e k = ∑ k, (L * ↑(x✝¹ k)) • e k + ∑ k, (L * ↑(x✝ k)) • e k
    simp [mul_add, add_smul, Finset.sum_add_distrib]

/-- The indices of the cell of that lattice in which `x` lies. -/
noncomputable def latticeIndex (L : ℝ) (x : Space) (k : Fin 3) : ℤ := ⌊⟪dualEdge e k, x⟫ / L⌋

/-- `g` has the periods `L • e k`. -/
def IsLatticePeriodic {Y : Type*} (L : ℝ) (g : Space → Y) : Prop :=
  ∀ m x, g (x + latticeVector e L m) = g x

/-- The points whose three coordinates lie between `a` and `b`. -/
def edgeBox (a b : ℝ) : Set Space := {x | ∀ k, ⟪dualEdge e k, x⟫ ∈ Icc a b}

theorem latticeVector_apply (L : ℝ) (m : Fin 3 → ℤ) :
    latticeVector e L m = ∑ k, (L * m k) • e k := rfl

theorem measurable_latticeIndex (L : ℝ) : Measurable (latticeIndex e L) :=
  .of_eval fun _ => .floor (by fun_prop)

theorem cellVolume_dualEdge : cellVolume (dualEdge e) = (cellVolume e)⁻¹ := by
  change |(Matrix.of fun i j => e i j)⁻¹.transpose.det| = _
  --> ⊢ |(Matrix.of fun i j => (e i).ofLp j)⁻¹.transpose.det| = (cellVolume e)⁻¹
  simp [cellVolume]

theorem edgeBox_mono {a b c d : ℝ} (h : c ≤ a) (h' : b ≤ d) : edgeBox e a b ⊆ edgeBox e c d :=
  fun _ hx k => Icc_subset_Icc h h' (hx k)

variable {e} (he : 0 < cellVolume e) {L : ℝ}
include he

theorem inner_dualEdge_sum (t : Fin 3 → ℝ) (k : Fin 3) : ⟪dualEdge e k, ∑ j, t j • e j⟫ = t k := by
  have h (j) : ⟪dualEdge e k, e j⟫ = if j = k then 1 else 0 :=
    congrFun₂ (Matrix.mul_nonsing_inv _ (abs_pos.1 he).isUnit) j k
  simp [inner_sum, inner_smul_right, h]

/-- A vector is recovered from its coordinates. -/
theorem sum_inner_dualEdge (x : Space) : ∑ k, ⟪dualEdge e k, x⟫ • e k = x := by
  ext j
  --> j : Fin 3  ⊢ (∑ k, ⟪dualEdge e k, x⟫ • e k).ofLp j = x.ofLp j
  have h := congrArg (Matrix.vecMul x.ofLp · j) (Matrix.nonsing_inv_mul _ (abs_pos.1 he).isUnit)
  --> h : Matrix.vecMul x.ofLp ((Matrix.of fun i j => (e i).ofLp j)⁻¹ * Matrix.of fun i j => (e i).ofLp j) j = Matrix.vecMul x.ofLp 1 j
  simp only [← Matrix.vecMul_vecMul, Matrix.vecMul_one] at h
  --> h : Matrix.vecMul (Matrix.vecMul x.ofLp …) (Matrix.of fun i j => (e i).ofLp j) j = x.ofLp j
  rw [← h, WithLp.ofLp_sum, Finset.sum_apply]
  --> ⊢ ∑ c, (⟪dualEdge e c, x⟫ • e c).ofLp j = Matrix.vecMul (Matrix.vecMul x.ofLp (Matrix.of fun i j => (e i).ofLp j)⁻¹) (Matrix.of fun i j => (e i).ofLp j) j
  rfl

theorem inner_dualEdge_latticeVector (m : Fin 3 → ℤ) (k : Fin 3) :
    ⟪dualEdge e k, latticeVector e L m⟫ = L * m k := by
  rw [latticeVector_apply, inner_dualEdge_sum he]

theorem edgeBox_eq_image (a b : ℝ) :
    edgeBox e a b = (fun t : Fin 3 → ℝ => ∑ k, t k • e k) '' Icc (fun _ => a) fun _ => b := by
  refine Subset.antisymm (fun x hx => ?_) (image_subset_iff.2 fun t ht k => ?_)
  --> x : Space;  hx : x ∈ edgeBox e a b  ⊢ x ∈ (fun t => ∑ k, t k • e k) '' Icc (fun x => a) fun x => b
  · exact ⟨_, ⟨fun k => (hx k).1, fun k => (hx k).2⟩, sum_inner_dualEdge he x⟩
  --> t : Fin 3 → ℝ;  ht : t ∈ Icc (fun x => a) fun x => b;  k : Fin 3
  --> ⊢ ⟪dualEdge e k, ∑ k, t k • e k⟫ ∈ Icc a b
  · exact (inner_dualEdge_sum he t k).symm ▸ ⟨ht.1 k, ht.2 k⟩

theorem region_eq_edgeBox (n : ℕ) : region e n = edgeBox e 0 n := (edgeBox_eq_image he 0 n).symm

theorem isCompact_edgeBox (a b : ℝ) : IsCompact (edgeBox e a b) :=
  edgeBox_eq_image he a b ▸ isCompact_Icc.image (by fun_prop)

theorem volume_setOf_inner_dualEdge_mem (s : Fin 3 → Set ℝ) :
    volume {x | ∀ k, ⟪dualEdge e k, x⟫ ∈ s k} = (∏ k, volume (s k)) * .ofReal (cellVolume e) := by
  have h := (measurePreserving_sum_smul_edges he).measure_preimage_emb
    (measurableEmbedding_sum_smul_edges he) {x | ∀ k, ⟪dualEdge e k, x⟫ ∈ s k}
  --> h : volume ((fun t => ∑ k, t k • e k) ⁻¹' {x | ∀ (k : Fin 3), ⟪dualEdge e k, x⟫ ∈ s k}) = (ENNReal.ofReal (1 / cellVolume e) • volume) {x | ∀ (k : Fin 3), ⟪dualEdge e k, x⟫ ∈ s k}
  rw [show _ ⁻¹' _ = univ.pi s by ext; simp [inner_dualEdge_sum he], volume_pi_pi] at h
  --> h : ∏ i, volume (s i) = (ENNReal.ofReal (1 / cellVolume e) • volume) {x | ∀ (k : Fin 3), ⟪dualEdge e k, x⟫ ∈ s k}
  rw [h, Measure.smul_apply, smul_eq_mul, mul_right_comm, ← ENNReal.ofReal_mul' he.le]
  --> ⊢ … = ENNReal.ofReal (1 / cellVolume e * cellVolume e) * volume {x | ∀ (k : Fin 3), ⟪dualEdge e k, x⟫ ∈ s k}
  simp [he.ne']

theorem volume_real_edgeBox {a b : ℝ} (h : a ≤ b) :
    volume.real (edgeBox e a b) = (b - a) ^ 3 * cellVolume e := by
  rw [Measure.real, edgeBox, volume_setOf_inner_dualEdge_mem he]
  --> ⊢ ((∏ k, volume (Icc a b)) * ENNReal.ofReal (cellVolume e)).toReal = (b - a) ^ 3 * cellVolume e
  simp [h, he.le]

omit he in
theorem preimage_latticeIndex (hL : 0 < L) (m : Fin 3 → ℤ) :
    latticeIndex e L ⁻¹' {m} = {x | ∀ k, ⟪dualEdge e k, x⟫ ∈ Ico (m k * L) (m k * L + L)} := by
  ext x
  --> x : Space
  --> ⊢ x ∈ latticeIndex e L ⁻¹' {m} ↔ x ∈ {x | ∀ (k : Fin 3), ⟪dualEdge e k, x⟫ ∈ Ico (↑(m k) * L) (↑(m k) * L + L)}
  simp [funext_iff, latticeIndex, Int.floor_eq_iff, le_div_iff₀ hL, div_lt_iff₀ hL, add_mul]

theorem volume_preimage_latticeIndex (hL : 0 < L) (m : Fin 3 → ℤ) :
    volume (latticeIndex e L ⁻¹' {m}) = .ofReal (L ^ 3 * cellVolume e) := by
  rw [preimage_latticeIndex hL, volume_setOf_inner_dualEdge_mem he]
  --> ⊢ (∏ k, volume (Ico (↑(m k) * L) (↑(m k) * L + L))) * ENNReal.ofReal (cellVolume e) = …
  simp [hL.le]

theorem latticeIndex_add (hL : 0 < L) (x : Space) (m : Fin 3 → ℤ) :
    latticeIndex e L (x + latticeVector e L m) = latticeIndex e L x + m := by
  ext k
  --> k : Fin 3  ⊢ latticeIndex e L (x + (latticeVector e L) m) k = (latticeIndex e L x + m) k
  simp [latticeIndex, inner_add_right, inner_dualEdge_latticeVector he, add_div, hL.ne']

/-- A point is close to the corner of its cell. -/
theorem norm_sub_latticeVector_le (hL : 0 < L) (x : Space) :
    ‖x - latticeVector e L (latticeIndex e L x)‖ ≤ L * ∑ k, ‖e k‖ := by
  nth_rw 1 [← sum_inner_dualEdge he x]
  --> ⊢ ‖∑ k, ⟪dualEdge e k, x⟫ • e k - (latticeVector e L) (latticeIndex e L x)‖ ≤ L * ∑ k, ‖e k‖
  rw [latticeVector_apply, ← Finset.sum_sub_distrib, Finset.mul_sum]
  --> ⊢ ‖∑ x_1, (⟪dualEdge e x_1, x⟫ • e x_1 - (L * ↑(latticeIndex e L x x_1)) • e x_1)‖ ≤ ∑ i, L * ‖e i‖
  refine norm_sum_le_of_le _ fun k _ => ?_
  --> k : Fin 3;  x✝ : k ∈ Finset.univ
  --> ⊢ ‖⟪dualEdge e k, x⟫ • e k - (L * ↑(latticeIndex e L x k)) • e k‖ ≤ L * ‖e k‖
  obtain ⟨h₁, h₂⟩ := (preimage_latticeIndex hL (latticeIndex e L x)).subset rfl k
  --> h₁ : ↑(latticeIndex e L x k) * L ≤ ⟪dualEdge e k, x⟫
  --> h₂ : ⟪dualEdge e k, x⟫ < ↑(latticeIndex e L x k) * L + L
  rw [← sub_smul, norm_smul]
  --> ⊢ ‖⟪dualEdge e k, x⟫ - L * ↑(latticeIndex e L x k)‖ * ‖e k‖ ≤ L * ‖e k‖
  gcongr
  --> ⊢ ‖⟪dualEdge e k, x⟫ - L * ↑(latticeIndex e L x k)‖ ≤ L
  exact abs_le.2 ⟨by linarith, by linarith⟩

/-- Folding space into one period. -/
theorem integral_eq_setIntegral_region_tsum {E : Type*} [NormedAddCommGroup E] [NormedSpace ℝ E]
    {n : ℕ} (hn : 0 < n) {f : Space → E} (hf : Integrable f) :
    ∫ x, f x = ∫ x in region e n, ∑' m, f (x + latticeVector e n m) := by
  have hL : (0 : ℝ) < n := by positivity
  have hm (m) := measurable_latticeIndex e n (measurableSet_singleton m)
  -- The half-open cell at the origin lies in the closed region, and has the same volume.
  --> hm : ∀ (m : Fin 3 → ℤ), MeasurableSet (latticeIndex e ↑n ⁻¹' {m})
  have h₀ : latticeIndex e n ⁻¹' {0} =ᵐ[volume] region e n := by
    refine ae_eq_of_subset_of_measure_ge ?_ ?_ (hm 0).nullMeasurableSet (volume_region_ne_top e n)
    --> ⊢ latticeIndex e ↑n ⁻¹' {0} ⊆ region e n
    · rw [preimage_latticeIndex hL, region_eq_edgeBox he]
      --> ⊢ {x | ∀ (k : Fin 3), ⟪dualEdge e k, x⟫ ∈ Ico (↑(0 k) * ↑n) (↑(0 k) * ↑n + ↑n)} ⊆ edgeBox e 0 ↑n
      exact fun x hx k => Ico_subset_Icc_self (by simpa using hx k)
    --> ⊢ volume (region e n) ≤ volume (latticeIndex e ↑n ⁻¹' {0})
    · rw [volume_preimage_latticeIndex he hL, volume_region n he]
  -- So the translates of that region add up to the volume of space.
  have hμ : volume =
      .sum fun m => (volume.restrict (region e n)).map (· + latticeVector e n m) := by
    conv_lhs => rw [← Measure.restrict_univ (μ := volume),
      show univ = ⋃ m, latticeIndex e n ⁻¹' {m} by ext; /-> x✝ : Space  ⊢ x✝ ∈ univ ↔ x✝ ∈ ⋃ m, latticeIndex e ↑n ⁻¹' {m} -/ simp,
      Measure.restrict_iUnion (pairwise_disjoint_fiber _) hm]
    --> ⊢ (Measure.sum fun i => volume.restrict (latticeIndex e ↑n ⁻¹' {i})) = …
    congr with m : 1
    --> m : Fin 3 → ℤ  ⊢ volume.restrict (latticeIndex e ↑n ⁻¹' {m}) = …
    rw [← ((measurePreserving_add_right volume (latticeVector e n m)).restrict_preimage
        (hm m)).map_eq,
      ← Measure.restrict_congr_set h₀]
    --> ⊢ Measure.map … (volume.restrict ((fun x => x + (latticeVector e ↑n) m) ⁻¹' latticeIndex e ↑n ⁻¹' {m})) = Measure.map (fun x => x + (latticeVector e ↑n) m) (volume.restrict (latticeIndex e ↑n ⁻¹' {0}))
    congr 2 with x
    --> x : Space
    --> ⊢ x ∈ (fun x => x + (latticeVector e ↑n) m) ⁻¹' latticeIndex e ↑n ⁻¹' {m} ↔ x ∈ latticeIndex e ↑n ⁻¹' {0}
    simp [latticeIndex_add he hL]
  have hf' := hμ ▸ hf
  --> hf' : Integrable f (Measure.sum fun m => Measure.map (fun x => x + (latticeVector e ↑n) m) (volume.restrict (region e n)))
  have h₁ := integral_sum_measure hf'
  --> h₁ : (∫ (x : Space), f x ∂Measure.sum fun m => Measure.map (fun x => x + (latticeVector e ↑n) m) (volume.restrict (region e n))) = ∑' (i : Fin 3 → ℤ), ∫ (x : Space), f x ∂Measure.map (fun x => x + (latticeVector e ↑n) i) (volume.restrict (region e n))
  have h₂ := (hasSum_integral_measure hf'.norm).summable
  --> h₂ : Summable fun i => ∫ (x : Space), ‖f x‖ ∂Measure.map (fun x => x + (latticeVector e ↑n) i) (volume.restrict (region e n))
  simp only [← hμ, (measurableEmbedding_addRight (_ : Space)).integral_map] at h₁ h₂
  --> h₁ : ∫ (x : Space), f x = ∑' (i : Fin 3 → ℤ), ∫ (x : Space) in region e n, f (x + (latticeVector e ↑n) i) ∂volume
  --> h₂ : Summable fun i => ∫ (x : Space) in region e n, ‖f (x + (latticeVector e ↑n) i)‖ ∂volume
  rw [h₁, integral_tsum_of_summable_integral_norm (fun m => (hf.comp_add_right _).restrict) h₂]

end Jellium

end Jellium.Upper.Lattice

section Jellium.Upper.Spin

/-!
# Wave functions with spin

An electron has a position and a spin, and a wave function is totally antisymmetric in the
electrons. `spinSum` turns a density of electrons into a density of their positions.

The problem itself has real wave functions, and fixes which electrons have spin up. Trial states are
easier to write as complex functions in which all electrons are alike (`IsFermionic`), since one of
them then stands for all. `Variational` translates between the two.
-/

open MeasureTheory Finset Function
open Matrix (vecCons)
open scoped Shortcuts

namespace Jellium

section Fubini

variable {X E : Type*} [MeasurableSpace X] {μ : Measure X} [SigmaFinite μ] [NormedAddCommGroup E]
  {N : ℕ} {f : (Fin (N + 1) → X) → E}

theorem integrable_comp_vecCons (hf : Integrable f (.pi fun _ => μ)) :
    Integrable (fun p : X × (Fin N → X) => f (vecCons p.1 p.2)) (μ.prod (.pi fun _ => μ)) := by
  simpa [comp_def, Fin.consEquiv, vecCons] using
    (measurePreserving_piFinSuccAbove (fun _ => μ) 0).symm.integrable_comp_of_integrable hf

variable [NormedSpace ℝ E]

/-- Fubini's theorem for the first particle. -/
theorem integral_eq_integral_vecCons (hf : Integrable f (.pi fun _ => μ)) :
    ∫ z, f z ∂.pi (fun _ => μ) = ∫ x, ∫ z, f (vecCons x z) ∂.pi (fun _ => μ) ∂μ := by
  rw [← integral_prod _ (integrable_comp_vecCons hf),
    ← (measurePreserving_piFinSuccAbove (fun _ => μ) 0).symm.integral_comp']
  --> ⊢ ∫ (x : X × (Fin N → X)), f ((MeasurableEquiv.piFinSuccAbove (fun x => X) 0).symm x) ∂μ.prod (Measure.pi fun j => μ) = ∫ (z : X × (Fin N → X)), f (vecCons z.1 z.2) ∂μ.prod (Measure.pi fun x => μ)
  simp [Fin.consEquiv, vecCons]

/-- Fubini's theorem for the first two particles. -/
theorem integral_eq_integral_vecCons₂ {f : (Fin (N + 2) → X) → E}
    (hf : Integrable f (.pi fun _ => μ)) :
    ∫ z, f z ∂.pi (fun _ => μ) =
      ∫ x, ∫ y, ∫ z, f (vecCons x (vecCons y z)) ∂.pi (fun _ => μ) ∂μ ∂μ :=
  (integral_eq_integral_vecCons hf).trans <| integral_congr_ae <|
    (integrable_comp_vecCons hf).prod_right_ae.mono fun _ => integral_eq_integral_vecCons

theorem integral_relabel (π : Equiv.Perm (Fin N)) (f : (Fin N → Space) → E) :
    ∫ x : Fin N → Space, f (x ∘ π) = ∫ x, f x :=
  (volume_measurePreserving_piCongrLeft (fun _ => Space) π).symm.integral_comp' f

end Fubini

/-! ### Sums over spins -/

/-- A position and a spin, with `true` for up. -/
abbrev Electron := Space × Bool

variable {N up : ℕ} {Ω : Set Space}

/-- Integration over the position of an electron in `Ω`, and summation over its spin. -/
noncomputable abbrev electronMeasure (Ω : Set Space) : Measure Electron :=
  (volume.restrict Ω).prod .count

/-- Integration over the positions of `N` electrons in `Ω`, and summation over their spins. -/
noncomputable abbrev configMeasure (Ω : Set Space) : Measure (Fin N → Electron) :=
  .pi fun _ => electronMeasure Ω

/-- The electrons with spins `σ` and positions `x`. -/
def withSpin (σ : Fin N → Bool) (x : Fin N → Space) : Fin N → Electron := fun i => (x i, σ i)

@[fun_prop]
theorem continuous_withSpin (σ : Fin N → Bool) : Continuous (withSpin σ) := by
  unfold withSpin; fun_prop

theorem continuous_of_withSpin {Y : Type*} [TopologicalSpace Y] {F : (Fin N → Electron) → Y}
    (h : ∀ σ, Continuous fun x => F (withSpin σ x)) : Continuous F :=
  (continuous_prod_of_discrete_left (f := fun p => F (withSpin p.1 p.2)).2 h).comp
    (f := fun z : Fin N → Electron => (fun i => (z i).2, fun i => (z i).1)) (by fun_prop)

/-- The sum of `F` over the spins of electrons at `x`. -/
def spinSum (F : (Fin N → Electron) → ℝ) (x : Fin N → Space) : ℝ := ∑ σ, F (withSpin σ x)

@[fun_prop]
theorem continuous_spinSum {F : (Fin N → Electron) → ℝ} (hF : Continuous F) :
    Continuous (spinSum F) := by
  unfold spinSum; /-> ⊢ Continuous fun x => ∑ σ, F (withSpin σ x) -/ fun_prop

/-- Summing first over the spins of the other electrons. -/
theorem spinSum_vecCons (F : (Fin (N + 1) → Electron) → ℝ) (r : Space) (x : Fin N → Space) :
    spinSum F (vecCons r x) = ∑ s, spinSum (fun z => F (vecCons (r, s) z)) x := by
  rw [spinSum, ← (Fin.consEquiv fun _ => Bool).sum_comp, Fintype.sum_prod_type]
  --> ⊢ ∑ x_1, ∑ y, F (withSpin ((Fin.consEquiv fun x => Bool) (x_1, y)) (vecCons r x)) = …
  exact sum_congr rfl fun s _ =>
    sum_congr rfl fun σ _ => congrArg F (funext (Fin.cases rfl fun _ => rfl))

theorem spinSum_comp_perm (F : (Fin N → Electron) → ℝ) (π : Equiv.Perm (Fin N))
    (x : Fin N → Space) : spinSum F (x ∘ π) = spinSum (fun z => F (z ∘ π)) x :=
  ((π.symm.arrowCongr (.refl Bool)).sum_comp _).symm

section Compact

variable {E : Type*} [NormedAddCommGroup E] (hΩ : IsCompact Ω)
include hΩ

theorem integrable_pi_restrict {f : (Fin N → Space) → E} (hf : Continuous f) :
    Integrable f (.pi fun _ => volume.restrict Ω) := by
  rw [← Measure.restrict_pi_pi]
  --> ⊢ Integrable f ((Measure.pi fun x => volume).restrict (Set.univ.pi fun i => Ω))
  exact hf.continuousOn.integrableOn_compact (isCompact_univ_pi fun _ => hΩ)

theorem integrable_electronMeasure {f : Electron → E} (hf : Continuous f) :
    Integrable f (electronMeasure Ω) := by
  rw [electronMeasure, Measure.restrict_prod_eq_prod_univ]
  --> ⊢ Integrable f ((volume.prod Measure.count).restrict (Ω ×ˢ Set.univ))
  exact hf.continuousOn.integrableOn_compact (hΩ.prod isCompact_univ)

theorem integrable_configMeasure {f : (Fin N → Electron) → E} (hf : Continuous f) :
    Integrable f (configMeasure Ω) := by
  rw [configMeasure, electronMeasure, Measure.restrict_prod_eq_prod_univ, ← Measure.restrict_pi_pi]
  --> ⊢ Integrable f ((Measure.pi fun x => volume.prod Measure.count).restrict (Set.univ.pi fun i => Ω ×ˢ Set.univ))
  exact hf.continuousOn.integrableOn_compact (isCompact_univ_pi fun _ => hΩ.prod isCompact_univ)

theorem integral_electronMeasure [NormedSpace ℝ E] [CompleteSpace E] {f : Electron → E}
    (hf : Continuous f) : ∫ x, f x ∂electronMeasure Ω = ∑ s, ∫ r in Ω, f (r, s) := by
  rw [integral_prod_symm _ (integrable_electronMeasure hΩ hf), integral_count]

/-- Sums over spins and integrals over positions combine into one integral. -/
theorem integral_spinSum {F : (Fin N → Electron) → ℝ} (hF : Continuous F) :
    ∫ x, spinSum F x ∂.pi (fun _ => volume.restrict Ω) = ∫ z, F z ∂configMeasure Ω := by
  have h := (measurePreserving_arrowProdEquivProdArrow Space Bool (Fin N)
    (fun _ => volume.restrict Ω) fun _ => .count).symm
  --> h : MeasurePreserving (⇑(MeasurableEquiv.arrowProdEquivProdArrow Space Bool (Fin N)).symm) ((Measure.pi fun i => volume.restrict Ω).prod (Measure.pi fun i => Measure.count)) (Measure.pi fun i => (volume.restrict Ω).prod Measure.count)
  rw [← h.integral_comp']
  --> ⊢ … = ∫ (x : (Fin N → Space) × (Fin N → Bool)), F ((MeasurableEquiv.arrowProdEquivProdArrow Space Bool (Fin N)).symm x) ∂(Measure.pi fun i => volume.restrict Ω).prod (Measure.pi fun i => Measure.count)
  refine .trans ?_
    (integral_prod _ (h.integrable_comp_of_integrable (integrable_configMeasure hΩ hF))).symm
  --> ⊢ … = ∫ (x : Fin N → Space), ∫ (y : Fin N → Bool), (F ∘ ⇑…) (x, y) ∂Measure.pi fun i => Measure.count ∂Measure.pi fun i => volume.restrict Ω
  congr with x
  --> x : Fin N → Space  ⊢ spinSum F x = …
  rw [integral_fintype .of_finite]
  --> ⊢ spinSum F x = ∑ x_1, (Measure.pi fun i => Measure.count).real {x_1} • … (x, x_1)
  simp only [Measure.real, Measure.pi_singleton, Measure.count_singleton, prod_const_one,
    ENNReal.toReal_one, one_smul]
  --> ⊢ spinSum F x = ∑ x_1, (F ∘ ⇑(MeasurableEquiv.arrowProdEquivProdArrow Space Bool (Fin N)).symm) (x, x_1)
  rfl

end Compact

/-! ### Wave functions and their kinetic energy -/

/-- The squared length of the gradient of `f` at `r`. -/
noncomputable def gradientSq {E : Type*} [NormedAddCommGroup E] [NormedSpace ℝ E] (f : Space → E)
    (r : Space) : ℝ :=
  ∑ k, ‖fderiv ℝ f r (EuclideanSpace.single k 1)‖ ^ 2

/-- The density `½ |∇ᵢ Ψ|²` of the kinetic energy of electron `i`. -/
noncomputable def kineticDensity (Ψ : (Fin N → Electron) → ℂ) (i : Fin N) (z : Fin N → Electron) :
    ℝ :=
  1 / 2 * gradientSq (fun r => Ψ (update z i (r, (z i).2))) (z i).1

theorem kineticDensity_vecCons (Ψ : (Fin (N + 1) → Electron) → ℂ) (x : Electron)
    (z : Fin N → Electron) :
    kineticDensity Ψ 0 (vecCons x z) =
      1 / 2 * gradientSq (fun r => Ψ (vecCons (r, x.2) z)) x.1 := by
  simp [kineticDensity, vecCons]

/-- `Ψ` is a smooth wave function of `N` electrons, of which `up` have spin up. -/
structure IsFermionic (up : ℕ) (Ψ : (Fin N → Electron) → ℂ) : Prop where
  smooth : ∀ σ, ContDiff ℝ (⊤ : ℕ∞) fun x => Ψ (withSpin σ x)
  antisymm : ∀ (π : Equiv.Perm (Fin N)) z, Ψ (z ∘ π) = π.sign * Ψ z
  spin : ∀ z : Fin N → Electron, #{i | (z i).2} ≠ up → Ψ z = 0

namespace IsFermionic

variable {Ψ : (Fin N → Electron) → ℂ} (hΨ : IsFermionic up Ψ)
include hΨ

theorem continuous : Continuous Ψ := continuous_of_withSpin fun σ => (hΨ.smooth σ).continuous

/-- A wave function may be multiplied by a smooth symmetric function of the positions. -/
theorem mul {f : (Fin N → Space) → ℂ} (hf : ContDiff ℝ (⊤ : ℕ∞) f)
    (hs : ∀ (π : Equiv.Perm (Fin N)) x, f (x ∘ π) = f x) :
    IsFermionic up fun z => f (fun i => (z i).1) * Ψ z where
  smooth σ := hf.mul (hΨ.smooth σ)
  antisymm π z := by rw [hΨ.antisymm, mul_left_comm, ← hs π fun i => (z i).1]; /-> ⊢ ↑↑(Equiv.Perm.sign π) * ((f fun i => ((z ∘ ⇑π) i).1) * Ψ z) = ↑↑(Equiv.Perm.sign π) * (f ((fun i => (z i).1) ∘ ⇑π) * Ψ z) -/ rfl
  spin z hz := by rw [hΨ.spin z hz, mul_zero]

theorem norm_comp_perm (π : Equiv.Perm (Fin N)) (z : Fin N → Electron) : ‖Ψ (z ∘ π)‖ = ‖Ψ z‖ := by
  rcases Int.units_eq_one_or π.sign with h | h <;> simp [hΨ.antisymm, h]

theorem kineticDensity_comp_perm (π : Equiv.Perm (Fin N)) (i : Fin N) (z : Fin N → Electron) :
    kineticDensity Ψ i (z ∘ π) = kineticDensity Ψ (π i) z := by
  simp only [kineticDensity, gradientSq, ← update_comp_eq_of_injective z π.injective, hΨ.antisymm]
  --> ⊢ 1 / 2 * ∑ x, ‖(fderiv ℝ (fun r => ↑↑(Equiv.Perm.sign π) * Ψ (update z (π i) (r, ((z ∘ ⇑π) i).2))) ((z ∘ ⇑π) i).1) (EuclideanSpace.single x 1)‖ ^ 2 = 1 / 2 * ∑ k, ‖(fderiv ℝ (fun r => Ψ (update z (π i) (r, (z (π i)).2))) (z (π i)).1) (EuclideanSpace.single k 1)‖ ^ 2
  rcases Int.units_eq_one_or π.sign with h | h <;> simp [h]

/-- The partial derivative in the position of one electron. -/
theorem hasFDerivAt_update (σ : Fin N → Bool) (x : Fin N → Space) (i : Fin N) :
    HasFDerivAt (fun r => Ψ (update (withSpin σ x) i (r, σ i)))
      (fderiv ℝ (fun x => Ψ (withSpin σ x)) x ∘L .single ℝ (fun _ => Space) i) (x i) := by
  have h := ((hΨ.smooth σ).differentiable (by simp) _).hasFDerivAt.comp (x i)
    (_root_.hasFDerivAt_update x (i := i) (x i))
  --> h : HasFDerivAt ((fun x => Ψ (withSpin σ x)) ∘ update x i) (fderiv ℝ (fun x => Ψ (withSpin σ x)) (update x i (x i)) ∘SL ContinuousLinearMap.pi (Pi.single i (ContinuousLinearMap.id ℝ Space))) (x i)
  rw [update_eq_self] at h
  --> h : HasFDerivAt … (fderiv ℝ (fun x => Ψ (withSpin σ x)) x ∘SL …) (x i)
  refine (h.congr_fderiv (congrArg _ ?_)).congr_of_eventuallyEq (.of_forall fun r => congrArg Ψ ?_)
  --> ⊢ ContinuousLinearMap.pi (Pi.single i (ContinuousLinearMap.id ℝ Space)) = …
  · ext r j : 2
    --> r : Space;  j : Fin N
    --> ⊢ (ContinuousLinearMap.pi …) r j = (ContinuousLinearMap.single ℝ (fun x => Space) i) r j
    rcases eq_or_ne j i with rfl | h <;> simp [*]
  --> r : Space  ⊢ update (withSpin σ x) i (r, σ i) = withSpin σ (update x i r)
  · ext j : 1
    --> j : Fin N  ⊢ update (withSpin σ x) i (r, σ i) j = withSpin σ (update x i r) j
    rcases eq_or_ne j i with rfl | h <;> simp [withSpin, *]

/-- The kinetic density in the coordinates of the problem. -/
theorem kineticDensity_withSpin (i : Fin N) (σ : Fin N → Bool) (x : Fin N → Space) :
    kineticDensity Ψ i (withSpin σ x) =
      1 / 2 * ∑ k,
        ‖fderiv ℝ (fun x => Ψ (withSpin σ x)) x (Pi.single i (EuclideanSpace.single k 1))‖ ^ 2 := by
  change _ * gradientSq (fun r => Ψ (update (withSpin σ x) i (r, σ i))) (x i) = _
  --> ⊢ 1 / 2 * gradientSq (fun r => Ψ (update (withSpin σ x) i (r, σ i))) (x i) = …
  rw [gradientSq, (hΨ.hasFDerivAt_update σ x i).fderiv]
  --> ⊢ 1 / 2 * ∑ k, ‖(fderiv ℝ (fun x => Ψ (withSpin σ x)) x ∘SL ContinuousLinearMap.single ℝ (fun x => Space) i) (EuclideanSpace.single k 1)‖ ^ 2 = …
  rfl

theorem continuous_kineticDensity (i : Fin N) : Continuous (kineticDensity Ψ i) := by
  refine continuous_of_withSpin fun σ => ?_
  --> σ : Fin N → Bool  ⊢ Continuous fun x => kineticDensity Ψ i (withSpin σ x)
  have := (hΨ.smooth σ).continuous_fderiv (by simp)
  --> this : Continuous (fderiv ℝ fun x => Ψ (withSpin σ x))
  simp only [hΨ.kineticDensity_withSpin]
  --> ⊢ Continuous fun x => 1 / 2 * ∑ k, ‖(fderiv ℝ (fun x => Ψ (withSpin σ x)) x) (Pi.single i (EuclideanSpace.single k 1))‖ ^ 2
  fun_prop

end IsFermionic

end Jellium

end Jellium.Upper.Spin

section Jellium.Upper.Window

/-!
# Smooth windows

A *tiling weight* is a function whose translates by the periods add up to 1. Integrating a periodic
function against it is the same as integrating over one period. We construct a smooth function,
`window e n δ`, whose square is a tiling weight, and which differs from the indicator of
`region e n` only in a layer of thickness `δ`.

Multiplying a periodic state by this window, for each electron, gives a state in all of space with
the same norm. A thin layer costs kinetic energy, and a thick one displaces charge.

## Main statements

* `isTilingWeight_window_sq` and `IsTilingWeight.integral_smul`: the window changes no periodic
  integral.
* `exists_integral_gradientSq_window_le`: its kinetic energy is of order `n² / δ`.
* `integral_abs_window_sq_sub_le`: the charge that it displaces is of order `δ n²`.
-/

open MeasureTheory Set Real
open scoped Shortcuts RealInnerProductSpace

namespace Jellium

section Profile

/-- A smooth function that rises like a sine on `[0, δ]` and falls like the corresponding cosine on
`[L, L + δ]`. -/
noncomputable def windowProfile (L δ t : ℝ) : ℝ :=
  sin (π / 2 * (smoothTransition (t / δ) - smoothTransition ((t - L) / δ)))

variable {L δ t : ℝ}

theorem contDiff_windowProfile : ContDiff ℝ (⊤ : ℕ∞) (windowProfile L δ) := by
  unfold windowProfile; /-> ⊢ ContDiff ℝ ↑⊤ fun t => sin (π / 2 * ((t / δ).smoothTransition - ((t - L) / δ).smoothTransition)) -/ fun_prop

/-- An edge of width `δ` has a slope of order `1 / δ`, whatever the length of the window. -/
theorem exists_deriv_windowProfile_le :
    ∃ C, ∀ L δ t, 0 < δ → ‖deriv (windowProfile L δ) t‖ ≤ C / δ := by
  obtain ⟨K, hK⟩ := (smoothTransition.contDiff (n := 1)).contDiffOn.exists_lipschitzOnWith
    one_ne_zero (convex_Icc 0 1) isCompact_Icc
  --> K : NNReal;  hK : LipschitzOnWith K smoothTransition (Icc 0 1)
  have h (a b) : |smoothTransition a - smoothTransition b| ≤ K * |a - b| := by
    simpa [dist_eq] using (hK.to_restrict.comp (.projIcc zero_le_one)).dist_le_mul a b
  refine ⟨π * K, fun L δ t hδ => norm_deriv_le_of_lip' (by positivity) (.of_forall fun s => ?_)⟩
  --> L δ t : ℝ;  hδ : 0 < δ;  s : ℝ  ⊢ ‖windowProfile L δ s - windowProfile L δ t‖ ≤ π * ↑K / δ * ‖s - t‖
  refine (abs_sin_sub_sin_le _ _).trans ?_
  --> ⊢ |π / 2 * ((s / δ).smoothTransition - ((s - L) / δ).smoothTransition) - π / 2 * ((t / δ).smoothTransition - ((t - L) / δ).smoothTransition)| ≤ π * ↑K / δ * ‖s - t‖
  rw [← mul_sub, sub_sub_sub_comm, abs_mul, abs_of_pos pi_div_two_pos]
  --> ⊢ π / 2 * |(s / δ).smoothTransition - (t / δ).smoothTransition - (((s - L) / δ).smoothTransition - ((t - L) / δ).smoothTransition)| ≤ π * ↑K / δ * ‖s - t‖
  grw [abs_sub, h, h]
  --> ⊢ π / 2 * (↑K * |s / δ - t / δ| + ↑K * |(s - L) / δ - (t - L) / δ|) ≤ π * ↑K / δ * ‖s - t‖
  simp only [← sub_div, sub_sub_sub_cancel_right, abs_div, abs_of_pos hδ, norm_eq_abs]
  --> ⊢ π / 2 * (↑K * (|s - t| / δ) + ↑K * (|s - t| / δ)) ≤ π * ↑K / δ * |s - t|
  exact le_of_eq (by ring)

variable (hδ : 0 < δ)
include hδ

private theorem transition_eq_zero (h : t ≤ 0) : smoothTransition (t / δ) = 0 :=
  smoothTransition.zero_of_nonpos (div_nonpos_of_nonpos_of_nonneg h hδ.le)

private theorem transition_eq_one (h : δ ≤ t) : smoothTransition (t / δ) = 1 :=
  smoothTransition.one_of_one_le ((one_le_div hδ).2 h)

theorem windowProfile_eq_one (h : t ∈ Icc δ L) : windowProfile L δ t = 1 := by
  simp [windowProfile, transition_eq_one hδ h.1, transition_eq_zero hδ (sub_nonpos.2 h.2)]

theorem windowProfile_eq_zero (hL : 0 ≤ L) (h : t ≤ 0 ∨ L + δ ≤ t) : windowProfile L δ t = 0 := by
  rcases h with h | h
  --> h : t ≤ 0
  · simp [windowProfile, transition_eq_zero hδ h, transition_eq_zero hδ (t := t - L) (by linarith)]
  --> h : L + δ ≤ t
  · simp [windowProfile, transition_eq_one hδ (t := t) (by linarith),
      transition_eq_one hδ (t := t - L) (by linarith)]

/-- At any point, two translates of the profile are a sine and a cosine, and the others vanish. -/
theorem exists_sum_windowProfile_sq (hL : δ ≤ L) (t : ℝ) :
    ∃ s : Finset ℤ, ∑ m ∈ s, windowProfile L δ (t + L * m) ^ 2 = 1 ∧
      ∀ m ∉ s, windowProfile L δ (t + L * m) = 0 := by
  obtain ⟨a, ⟨h₁, h₂⟩, -⟩ := existsUnique_add_zsmul_mem_Ico (hδ.trans_le hL) t 0
  --> a : ℤ;  h₁ : 0 ≤ t + a • L;  h₂ : t + a • L < 0 + L
  rw [zsmul_eq_mul] at h₁ h₂
  --> h₁ : 0 ≤ t + ↑a * L;  h₂ : t + ↑a * L < 0 + L
  refine ⟨{a, a + 1}, ?_, fun m hm => windowProfile_eq_zero hδ (by linarith) ?_⟩
  --> ⊢ ∑ m ∈ {a, a + 1}, windowProfile L δ (t + L * ↑m) ^ 2 = 1
  · simp [windowProfile, mul_add, ← add_assoc, mul_sub, sin_pi_div_two_sub,
      transition_eq_zero hδ (t := t + L * a - L) (by linarith),
      transition_eq_one hδ (t := t + L * a + L) (by linarith)]
  --> m : ℤ;  hm : m ∉ {a, a + 1}  ⊢ t + L * ↑m ≤ 0 ∨ L + δ ≤ t + L * ↑m
  · have : (m + 1 : ℝ) ≤ a ∨ (a + 2 : ℝ) ≤ m := by norm_cast; /-> ⊢ m + 1 ≤ a ∨ a + 2 ≤ m -/ grind
    exact this.imp (fun _ => by nlinarith) fun _ => by nlinarith

end Profile

variable {e : Fin 3 → Space} {n : ℕ} {δ : ℝ} {w : Space → ℝ} {x : Space}

/-! ### Partitions of unity -/

variable (e n) in
/-- The translates of `w` by the periods `n • e k` form a partition of unity. -/
structure IsTilingWeight (w : Space → ℝ) : Prop where
  continuous : Continuous w
  hasCompactSupport : HasCompactSupport w
  nonneg : ∀ x, 0 ≤ w x
  hasSum : ∀ x, HasSum (fun m => w (x + latticeVector e n m)) 1

namespace IsTilingWeight

variable (hw : IsTilingWeight e n w)
include hw

theorem integrable : Integrable w :=
  hw.continuous.integrable_of_hasCompactSupport hw.hasCompactSupport

theorem le_one (x : Space) : w x ≤ 1 := by
  simpa using le_hasSum (hw.hasSum x) 0 fun _ _ => hw.nonneg _

theorem size_pos : 0 < n := by
  refine n.pos_of_ne_zero fun hn => ?_
  --> hn : n = 0  ⊢ False
  have h : HasSum (fun _ : Fin 3 → ℤ => w 0) 1 := by
    simpa [latticeVector_apply, hn] using hw.hasSum 0
  --> h : HasSum (fun x => w 0) 1
  simpa using h.tsum_eq

theorem comp_sub (a : Space) : IsTilingWeight e n fun x => w (a - x) where
  continuous := hw.continuous.comp (by fun_prop)
  hasCompactSupport := hw.hasCompactSupport.comp_homeomorph (.subLeft a)
  nonneg _ := hw.nonneg _
  hasSum x := by
    --> ⊢ HasSum (fun m => w (a - (x + (latticeVector e ↑n) m))) 1
    simpa [Function.comp_def, ← sub_eq_add_neg, sub_sub] using
      (Equiv.neg _).hasSum_iff.2 (hw.hasSum (a - x))

variable (he : 0 < cellVolume e) {E : Type*} [NormedAddCommGroup E] [NormedSpace ℝ E]
  {g : Space → E}
include he

/-- A periodic function cannot tell a tiling weight from the indicator of a period. -/
theorem integral_smul (hg : Continuous g) (hp : IsLatticePeriodic e n g) :
    ∫ x, w x • g x = ∫ x in region e n, g x := by
  rw [integral_eq_setIntegral_region_tsum he hw.size_pos
    ((hw.continuous.fun_smul hg).integrable_of_hasCompactSupport hw.hasCompactSupport.smul_right)]
  --> ⊢ ∫ (x : Space) in region e n, ∑' (m : Fin 3 → ℤ), w (x + (latticeVector e ↑n) m) • g (x + (latticeVector e ↑n) m) = ∫ (x : Space) in region e n, g x
  simp only [hp _, ((hw.hasSum _).smul_const (g _)).tsum_eq, one_smul]

theorem integral_smul_comp_sub (hg : Continuous g) (hp : IsLatticePeriodic e n g) (x : Space) :
    ∫ y, w y • g (x - y) = ∫ x in region e n, g x := by
  rw [← (hw.comp_sub x).integral_smul he hg hp, ← integral_sub_left_eq_self _ _ x]
  --> ⊢ ∫ (x_1 : Space), w (x - x_1) • g (x - (x - x_1)) ∂volume = ∫ (x_1 : Space), w (x - x_1) • g x_1
  simp

theorem integral_eq : ∫ x, w x = n ^ 3 * cellVolume e := by
  simpa [volume_real_region n he] using
    hw.integral_smul he (continuous_const (y := (1 : ℝ))) fun _ _ => rfl

end IsTilingWeight

/-! ### The window and its costs -/

variable (e n δ) in
/-- A smooth version of the indicator of `region e n`, with edges of thickness `δ`. -/
noncomputable def window (x : Space) : ℝ := ∏ k, windowProfile n δ ⟪dualEdge e k, x⟫

theorem contDiff_window : ContDiff ℝ (⊤ : ℕ∞) (window e n δ) :=
  contDiff_prod fun k _ => contDiff_windowProfile.comp (innerSL ℝ (dualEdge e k)).contDiff

theorem window_eq_one (hδ : 0 < δ) (hx : x ∈ edgeBox e δ n) : window e n δ x = 1 :=
  Finset.prod_eq_one fun k _ => windowProfile_eq_one hδ (hx k)

theorem window_eq_zero (hδ : 0 < δ) (hx : x ∉ edgeBox e 0 (n + δ)) : window e n δ x = 0 := by
  obtain ⟨k, hk⟩ := not_forall.1 hx
  --> k : Fin 3;  hk : ⟪dualEdge e k, x⟫ ∉ Icc 0 (↑n + δ)
  exact Finset.prod_eq_zero (Finset.mem_univ k)
    (windowProfile_eq_zero hδ n.cast_nonneg ((not_and_or.1 hk).imp le_of_not_ge le_of_not_ge))

variable (e) in
/-- The gradient of the window is of order `1 / δ`, uniformly in the size of the system. -/
theorem exists_gradientSq_window_le :
    ∃ C, ∀ n δ x, 0 < δ → gradientSq (window e n δ) x ≤ 3 * (C / δ) ^ 2 := by
  obtain ⟨C, hC⟩ := exists_deriv_windowProfile_le
  --> C : ℝ;  hC : ∀ (L δ t : ℝ), 0 < δ → ‖deriv (windowProfile L δ) t‖ ≤ C / δ
  refine ⟨∑ k, C * ‖dualEdge e k‖, fun n δ x hδ => ?_⟩
  --> n : ℕ;  δ : ℝ;  x : Space;  hδ : 0 < δ
  --> ⊢ gradientSq (window e n δ) x ≤ 3 * ((∑ k, C * ‖dualEdge e k‖) / δ) ^ 2
  have hd : HasFDerivAt (window e n δ) _ x := .finsetProd fun k _ =>
    (contDiff_windowProfile.differentiable (by simp) _).hasDerivAt.comp_hasFDerivAt x
      (innerSL ℝ (dualEdge e k)).hasFDerivAt
  --> hd : HasFDerivAt (window e n δ) (∑ i, (∏ j ∈ Finset.univ.erase i, windowProfile (↑n) δ ⟪dualEdge e j, x⟫) • deriv (windowProfile (↑n) δ) ⟪dualEdge e i, x⟫ • (innerSL ℝ) (dualEdge e i)) x
  have h : ‖fderiv ℝ (window e n δ) x‖ ≤ (∑ k, C * ‖dualEdge e k‖) / δ := by
    rw [hd.fderiv, Finset.sum_div]
    --> ⊢ ‖∑ i, (∏ j ∈ Finset.univ.erase i, windowProfile (↑n) δ ⟪dualEdge e j, x⟫) • deriv (windowProfile (↑n) δ) ⟪dualEdge e i, x⟫ • (innerSL ℝ) (dualEdge e i)‖ ≤ ∑ i, C * ‖dualEdge e i‖ / δ
    refine norm_sum_le_of_le _ fun k _ => ?_
    --> k : Fin 3;  x✝ : k ∈ Finset.univ
    --> ⊢ ‖(∏ j ∈ Finset.univ.erase k, …) • deriv (windowProfile (↑n) δ) ⟪dualEdge e k, x⟫ • (innerSL ℝ) (dualEdge e k)‖ ≤ C * ‖dualEdge e k‖ / δ
    rw [norm_smul, norm_smul, norm_prod, innerSL_apply_norm, mul_div_right_comm]
    --> ⊢ (∏ b ∈ Finset.univ.erase k, ‖windowProfile (↑n) δ ⟪dualEdge e b, x⟫‖) * (‖…‖ * ‖dualEdge e k‖) ≤ C / δ * ‖dualEdge e k‖
    refine (mul_le_of_le_one_left (by positivity) ?_).trans (by grw [hC _ _ _ hδ])
    --> ⊢ ∏ b ∈ Finset.univ.erase k, ‖windowProfile (↑n) δ ⟪dualEdge e b, x⟫‖ ≤ 1
    exact Finset.prod_le_one₀ (fun _ _ => norm_nonneg _) fun _ _ => abs_sin_le_one _
  grw [gradientSq, ContinuousLinearMap.le_opNorm, h]
  --> ⊢ ∑ k, ((∑ k, C * ‖dualEdge e k‖) / δ * ‖EuclideanSpace.single k 1‖) ^ 2 ≤ …
  simp

variable (he : 0 < cellVolume e)
include he

/-- The squares of the translated windows add up to 1. -/
theorem isTilingWeight_window_sq (hδ : 0 < δ) (hn : δ ≤ n) :
    IsTilingWeight e n fun x => window e n δ x ^ 2 where
  continuous := contDiff_window.continuous.pow 2
  hasCompactSupport :=
    .intro (isCompact_edgeBox he 0 (n + δ)) fun x hx => by simp [window_eq_zero hδ hx]
  nonneg _ := sq_nonneg _
  hasSum x := by
    --> ⊢ HasSum (fun m => window e n δ (x + (latticeVector e ↑n) m) ^ 2) 1
    choose s h₁ h₀ using fun k => exists_sum_windowProfile_sq hδ hn ⟪dualEdge e k, x⟫
    --> s : Fin 3 → Finset ℤ
    --> h₁ : ∀ (k : Fin 3), ∑ m ∈ s k, windowProfile (↑n) δ (⟪dualEdge e k, x⟫ + ↑n * ↑m) ^ 2 = 1
    --> h₀ : ∀ (k : Fin 3), ∀ m ∉ s k, windowProfile (↑n) δ (⟪dualEdge e k, x⟫ + ↑n * ↑m) = 0
    simp only [window, inner_add_right, inner_dualEdge_latticeVector he, ← Finset.prod_pow]
    --> ⊢ HasSum (fun m => ∏ x_1, windowProfile (↑n) δ (⟪dualEdge e x_1, x⟫ + ↑n * ↑(m x_1)) ^ 2) 1
    rw [← Fintype.prod_eq_one _ h₁, Finset.prod_univ_sum]
    --> ⊢ HasSum … (∑ x_1 ∈ Fintype.piFinset s, ∏ i, windowProfile (↑n) δ (⟪dualEdge e i, x⟫ + ↑n * ↑(x_1 i)) ^ 2)
    refine hasSum_sum_of_ne_finset_zero fun m hm => ?_
    --> m : Fin 3 → ℤ;  hm : m ∉ Fintype.piFinset s
    --> ⊢ ∏ x_1, windowProfile (↑n) δ (⟪dualEdge e x_1, x⟫ + ↑n * ↑(m x_1)) ^ 2 = 0
    obtain ⟨k, hk⟩ := not_forall.1 (Fintype.mem_piFinset.not.1 hm)
    --> k : Fin 3;  hk : m k ∉ s k
    exact Finset.prod_eq_zero (Finset.mem_univ k) (by simp [h₀ k _ hk])

/-- The integral of a bounded function that lives in the edges of the window. -/
theorem integral_le_of_support_layer (hδ : 0 < δ) (hn : δ ≤ n) {f : Space → ℝ} {C : ℝ}
    (hC : ∀ x, |f x| ≤ C) (h₁ : ∀ x ∈ edgeBox e δ n, f x = 0)
    (h₀ : ∀ x ∉ edgeBox e 0 (n + δ), f x = 0) : ∫ x, f x ≤ C * (8 * δ * n ^ 2 * cellVolume e) := by
  have hfin := (isCompact_edgeBox he 0 (n + δ)).measure_lt_top (μ := volume)
  --> hfin : volume (edgeBox e 0 (↑n + δ)) < ⊤
  rw [← setIntegral_eq_integral_of_forall_compl_eq_zero (s := edgeBox e 0 (n + δ) \ edgeBox e δ n)
    fun x hx => by_contra fun h => hx ⟨not_imp_comm.1 (h₀ x) h, mt (h₁ x) h⟩]
  --> ⊢ ∫ (x : Space) in edgeBox e 0 (↑n + δ) \ edgeBox e δ ↑n, f x ≤ C * (8 * δ * ↑n ^ 2 * cellVolume e)
  refine (le_norm_self _).trans <| (norm_setIntegral_le_of_norm_le_const
    ((measure_mono sdiff_subset).trans_lt hfin) fun x _ => hC x).trans ?_
  --> ⊢ C * volume.real (edgeBox e 0 (↑n + δ) \ edgeBox e δ ↑n) ≤ C * (8 * δ * ↑n ^ 2 * cellVolume e)
  rw [measureReal_sdiff (edgeBox_mono e hδ.le (by linarith))
      (isCompact_edgeBox he _ _).measurableSet hfin.ne,
    volume_real_edgeBox he hn, volume_real_edgeBox he (by positivity), ← sub_mul]
  --> ⊢ C * (((↑n + δ - 0) ^ 3 - (↑n - δ) ^ 3) * cellVolume e) ≤ C * (8 * δ * ↑n ^ 2 * cellVolume e)
  have := (abs_nonneg _).trans (hC 0)
  --> this : 0 ≤ C
  gcongr
  --> ⊢ (↑n + δ - 0) ^ 3 - (↑n - δ) ^ 3 ≤ 8 * δ * ↑n ^ 2
  linarith [show δ * δ ^ 2 ≤ δ * n ^ 2 by gcongr]

/-- The cost of the window in kinetic energy. -/
theorem exists_integral_gradientSq_window_le :
    ∃ C, ∀ (n : ℕ) (δ : ℝ), 0 < δ → δ ≤ n → ∫ x, gradientSq (window e n δ) x ≤ C * n ^ 2 / δ := by
  obtain ⟨C, hC⟩ := exists_gradientSq_window_le e
  --> C : ℝ;  hC : ∀ (n : ℕ) (δ : ℝ) (x : Space), 0 < δ → gradientSq (window e n δ) x ≤ 3 * (C / δ) ^ 2
  refine ⟨24 * C ^ 2 * cellVolume e, fun n δ hδ hn =>
    (integral_le_of_support_layer he hδ hn (fun x => (abs_of_nonneg ?_).trans_le (hC n δ x hδ))
      (fun x hx => ?_) fun x hx => ?_).trans_eq (by field)⟩
  --> n : ℕ;  δ : ℝ;  hδ : 0 < δ;  hn : δ ≤ ↑n;  x : Space  ⊢ 0 ≤ gradientSq (window e n δ) x
  · unfold gradientSq; /-> ⊢ 0 ≤ ∑ k, ‖(fderiv ℝ (window e n δ) x) (EuclideanSpace.single k 1)‖ ^ 2 -/ positivity
  -- The gradient vanishes inside the layer's inner boundary, where the window has its maximum, and
  -- beyond its outer one.
  --> n : ℕ;  δ : ℝ;  hδ : 0 < δ;  hn : δ ≤ ↑n;  x : Space;  hx : x ∈ edgeBox e δ ↑n
  --> ⊢ gradientSq (window e n δ) x = 0
  · have : IsLocalMax (window e n δ) x := .of_forall fun y => by
      --> y : Space  ⊢ window e n δ y ≤ window e n δ x
      nlinarith [window_eq_one hδ hx, (isTilingWeight_window_sq he hδ hn).le_one y]
    simp [gradientSq, this.fderiv_eq_zero]
  --> n : ℕ;  δ : ℝ;  hδ : 0 < δ;  hn : δ ≤ ↑n;  x : Space;  hx : x ∉ edgeBox e 0 (↑n + δ)
  --> ⊢ gradientSq (window e n δ) x = 0
  · have : window e n δ =ᶠ[nhds x] 0 :=
      ((isCompact_edgeBox he _ _).isClosed.isOpen_compl.eventually_mem hx).mono
        fun _ => window_eq_zero hδ
    simp [gradientSq, this.fderiv_eq]

omit he in
/-- A partition of unity takes values between 0 and 1. -/
theorem IsTilingWeight.abs_sub_indicator_le (hw : IsTilingWeight e n w) (s : Set Space)
    (x : Space) : |w x - s.indicator 1 x| ≤ 1 := by
  have := hw.nonneg x
  --> this : 0 ≤ w x
  have := hw.le_one x
  --> this : w x ≤ 1
  by_cases h : x ∈ s <;> simp only [indicator, h, Pi.one_apply] <;> grind

/-- The charge that the window displaces. -/
theorem integral_abs_window_sq_sub_le (hδ : 0 < δ) (hn : δ ≤ n) :
    ∫ x, |window e n δ x ^ 2 - (region e n).indicator 1 x| ≤ 8 * δ * n ^ 2 * cellVolume e := by
  rw [region_eq_edgeBox he]
  --> ⊢ ∫ (x : Space), |window e n δ x ^ 2 - (edgeBox e 0 ↑n).indicator 1 x| ≤ 8 * δ * ↑n ^ 2 * cellVolume e
  refine (integral_le_of_support_layer he hδ hn (fun x => ?_) (fun x hx => ?_)
    fun x hx => ?_).trans_eq (one_mul _)
  --> x : Space  ⊢ |(|window e n δ x ^ 2 - (edgeBox e 0 ↑n).indicator 1 x|)| ≤ 1
  · exact (abs_abs _).trans_le ((isTilingWeight_window_sq he hδ hn).abs_sub_indicator_le _ x)
  --> x : Space;  hx : x ∈ edgeBox e δ ↑n  ⊢ |window e n δ x ^ 2 - (edgeBox e 0 ↑n).indicator 1 x| = 0
  · simp [window_eq_one hδ hx, edgeBox_mono e hδ.le le_rfl hx]
  --> x : Space;  hx : x ∉ edgeBox e 0 (↑n + δ)
  --> ⊢ |window e n δ x ^ 2 - (edgeBox e 0 ↑n).indicator 1 x| = 0
  · simp [window_eq_zero hδ hx,
      notMem_subset (edgeBox_mono e le_rfl (lt_add_of_pos_right _ hδ).le) hx]

/-- The integral of a periodic function over a period is unchanged by reflection in a point. -/
theorem IsLatticePeriodic.setIntegral_comp_sub {E : Type*} [NormedAddCommGroup E] [NormedSpace ℝ E]
    {g : Space → E} (hp : IsLatticePeriodic e n g) (hg : Continuous g) (hn : 0 < n) (x : Space) :
    ∫ y in region e n, g (x - y) = ∫ y in region e n, g y := by
  have hw := isTilingWeight_window_sq he (Nat.cast_pos.2 hn) le_rfl
  --> hw : IsTilingWeight e n fun x => window e n (↑n) x ^ 2
  rw [← hw.integral_smul_comp_sub he hg hp x, hw.integral_smul he (by fun_prop) fun m y => ?_]
  --> m : Fin 3 → ℤ;  y : Space  ⊢ g (x - (y + (latticeVector e ↑n) m)) = g (x - y)
  simpa [← sub_eq_add_neg, sub_sub] using hp (-m) (x - y)

/-- The integral of a periodic function over a period is unchanged by translation. -/
theorem IsLatticePeriodic.setIntegral_comp_add {E : Type*} [NormedAddCommGroup E] [NormedSpace ℝ E]
    {g : Space → E} (hp : IsLatticePeriodic e n g) (hg : Continuous g) (hn : 0 < n) (x : Space) :
    ∫ y in region e n, g (x + y) = ∫ y in region e n, g y := by
  rw [← hp.setIntegral_comp_sub he hg hn x,
    ← IsLatticePeriodic.setIntegral_comp_sub he
      (g := fun y => g (x + y)) (fun m y => by simp only [← add_assoc, hp m]) (by fun_prop) hn 0]
  --> ⊢ ∫ (y : Space) in region e n, g (x + (0 - y)) = ∫ (y : Space) in region e n, g (x - y)
  simp [sub_eq_add_neg]

end Jellium

end Jellium.Upper.Window

section Jellium.Upper.Autocorrelation

/-!
# Coulomb integrals of a window

A window `w` enters the Coulomb energy in two ways. The exchange-correlation hole is weighted with
the `autocorrelation` of `w`, which tends to 1 for a large window. And the charge that the window
displaces has a Hartree energy, which is small just because there is little of it.

## Main statements

* `IsTilingWeight.integral_integral_comp_sub` reduces a pair energy in the window to one integral
  over the separation.
* `IsTilingWeight.hartreePairing_sub_indicator` collects the classical terms into the energy of the
  net charge.
* `exists_hartreePairing_le`: a bounded density with the total charge `Q` has an energy of order
  `Q ^ (5 / 3)` at most.
-/

open MeasureTheory Set Filter Topology
open scoped Shortcuts RealInnerProductSpace

namespace Jellium

variable {e : Fin 3 → Space} {n : ℕ} {w f g : Space → ℝ}

/-- The overlap of `w` with its translate by `r`, relative to its mass. -/
noncomputable def autocorrelation (w : Space → ℝ) (r : Space) : ℝ :=
  (∫ x, w x * w (x - r)) / ∫ x, w x

open Convolution in
theorem autocorrelation_eq_convolution (w : Space → ℝ) :
    autocorrelation w = fun r => (w ⋆ fun x => w (0 - x)) r * (∫ x, w x)⁻¹ := by
  ext
  --> x✝ : Space  ⊢ autocorrelation w x✝ = … x✝ * (∫ (x : Space), w x)⁻¹
  simp [autocorrelation, convolution, div_eq_mul_inv]

namespace IsTilingWeight

variable (hw : IsTilingWeight e n w)
include hw

theorem integrable_mul_comp_sub (r : Space) : Integrable fun x => w x * w (x - r) :=
  (hw.continuous.mul (hw.continuous.comp (by fun_prop))).integrable_of_hasCompactSupport
    hw.hasCompactSupport.mul_right

theorem autocorrelation_nonneg (r : Space) : 0 ≤ autocorrelation w r :=
  div_nonneg (integral_nonneg fun _ => mul_nonneg (hw.nonneg _) (hw.nonneg _))
    (integral_nonneg hw.nonneg)

theorem autocorrelation_le_one (r : Space) : autocorrelation w r ≤ 1 :=
  div_le_one_of_le₀ (integral_mono (hw.integrable_mul_comp_sub r) hw.integrable fun _ =>
    mul_le_of_le_one_right (hw.nonneg _) (hw.le_one _)) (integral_nonneg hw.nonneg)

theorem continuous_autocorrelation : Continuous (autocorrelation w) := by
  rw [autocorrelation_eq_convolution]
  --> ⊢ Continuous fun r => convolution w (fun x => w (0 - x)) (ContinuousLinearMap.lsmul ℝ ℝ) volume r * (∫ (x : Space), w x)⁻¹
  exact (hw.hasCompactSupport.continuous_convolution_left _ hw.continuous
    (hw.comp_sub 0).continuous.locallyIntegrable).mul_const _

theorem integrable_mul_autocorrelation (hf : LocallyIntegrable f) :
    Integrable fun r => f r * autocorrelation w r := by
  refine hf.integrable_smul_right_of_hasCompactSupport hw.continuous_autocorrelation ?_
  --> ⊢ HasCompactSupport (autocorrelation w)
  rw [autocorrelation_eq_convolution]
  --> ⊢ HasCompactSupport fun r => convolution w (fun x => w (0 - x)) (ContinuousLinearMap.lsmul ℝ ℝ) volume r * (∫ (x : Space), w x)⁻¹
  refine (hw.hasCompactSupport.convolution (μ := volume) (.lsmul ℝ ℝ)
    (hw.comp_sub 0).hasCompactSupport).mono fun _ => left_ne_zero_of_mul

variable (he : 0 < cellVolume e)
include he

theorem integral_mul_comp_sub (r : Space) :
    ∫ x, w x * w (x - r) = autocorrelation w r * (n ^ 3 * cellVolume e) := by
  have := hw.size_pos
  --> this : 0 < n
  rw [autocorrelation, hw.integral_eq he, div_mul_cancel₀ _ (by positivity)]

/-- The autocorrelation is the distribution of the difference of two points of the window. -/
theorem integral_integral_comp_sub (hf : LocallyIntegrable f) :
    ∫ x, ∫ y, f (x - y) * (w x * w y) =
      (∫ r, f r * autocorrelation w r) * (n ^ 3 * cellVolume e) := by
  have := hw.continuous
  --> this : Continuous w
  have hi : Integrable (fun p : Space × Space => f p.2 * (w p.1 * w (p.1 - p.2)))
      (volume.prod volume) := by
    refine (integrable_prod_iff' (hf.aestronglyMeasurable.comp_snd.fun_mul (by fun_prop))).2
      ⟨.of_forall fun r => (hw.integrable_mul_comp_sub r).const_mul (f r), ?_⟩
    --> ⊢ Integrable (fun y => ∫ (x : Space), ‖f (x, y).2 * (w (x, y).1 * w ((x, y).1 - (x, y).2))‖) volume
    simp only [norm_mul, Real.norm_of_nonneg (hw.nonneg _), integral_const_mul,
      hw.integral_mul_comp_sub he]
    --> ⊢ Integrable (fun y => ‖f y‖ * (autocorrelation w y * (↑n ^ 3 * cellVolume e))) volume
    simpa only [norm_mul, Real.norm_of_nonneg (hw.autocorrelation_nonneg _), mul_assoc] using
      (hw.integrable_mul_autocorrelation hf).norm.mul_const _
  conv_lhs => enter [2, x]; rw [← integral_sub_left_eq_self _ _ x]
  --> ⊢ ∫ (x : Space), ∫ (x_1 : Space), f (x - (x - x_1)) * (w x * w (x - x_1)) ∂volume = …
  simp only [sub_sub_cancel]
  --> ⊢ ∫ (x : Space), ∫ (x_1 : Space), f x_1 * (w x * w (x - x_1)) ∂volume = …
  rw [integral_integral_swap hi, ← integral_mul_const]
  --> ⊢ ∫ (y : Space), ∫ (x : Space), f y * (w x * w (x - y)) ∂volume = ∫ (a : Space), f a * autocorrelation w a * (↑n ^ 3 * cellVolume e)
  simp only [integral_const_mul, hw.integral_mul_comp_sub he, mul_assoc]

/-- The autocorrelation of a tiling weight also integrates a periodic function over one period. -/
theorem integral_mul_autocorrelation (hg : Continuous g) (hp : IsLatticePeriodic e n g) :
    ∫ r, g r * autocorrelation w r = ∫ r in region e n, g r := by
  have := hw.size_pos
  --> this : 0 < n
  have h := hw.integral_integral_comp_sub he hg.locallyIntegrable
  --> h : ∫ (x : Space) (y : Space), g (x - y) * (w x * w y) = (∫ (r : Space), g r * autocorrelation w r) * (↑n ^ 3 * cellVolume e)
  have h' := hw.integral_smul_comp_sub he hg hp
  --> h' : ∀ (x : Space), ∫ (y : Space), w y • g (x - y) = ∫ (x : Space) in region e n, g x
  simp only [smul_eq_mul] at h'
  --> h' : ∀ (x : Space), ∫ (y : Space), w y * g (x - y) = ∫ (x : Space) in region e n, g x
  simp only [mul_rotate' (g _), integral_const_mul, h', integral_mul_const, hw.integral_eq he] at h
  --> h : ↑n ^ 3 * cellVolume e * ∫ (x : Space) in region e n, g x = …
  exact mul_right_cancel₀ (by positivity) (h.symm.trans (mul_comm _ _))

end IsTilingWeight

/-- The autocorrelation of a large window with thin edges is close to 1. -/
theorem tendsto_autocorrelation_window (he : 0 < cellVolume e) {δ : ℕ → ℝ}
    (hδ : ∀ᶠ n in atTop, δ n ∈ Ioc 0 1) (r : Space) :
    Tendsto (fun n => autocorrelation (window e n (δ n) · ^ 2) r) atTop (𝓝 1) := by
  obtain ⟨K, hK⟩ := Finite.exists_le fun k => |⟪dualEdge e k, r⟫|
  --> K : ℝ;  hK : ∀ (i : Fin 3), |⟪dualEdge e i, r⟫| ≤ K
  have hK₀ := (abs_nonneg _).trans (hK 0)
  --> hK₀ : 0 ≤ K
  have hlim : Tendsto (fun n : ℕ => (1 - (1 + 2 * K) / n) ^ 3) atTop (𝓝 1) := by
    simpa using ((tendsto_const_div_atTop_nhds_zero_nat (1 + 2 * K)).const_sub 1).pow 3
  refine hlim.squeeze' tendsto_const_nhds ?_ ?_
  --> ⊢ ∀ᶠ (b : ℕ) in atTop, (1 - (1 + 2 * K) / ↑b) ^ 3 ≤ autocorrelation (fun x => window e b (δ b) x ^ 2) r
  all_goals
    filter_upwards [hδ, tendsto_natCast_atTop_atTop.eventually_ge_atTop (1 + 2 * K)]
      with n ⟨hδ₀, hδ₁⟩ hn
    have hw := isTilingWeight_window_sq (n := n) he hδ₀ (by linarith)
  --> n : ℕ;  hδ₀ : 0 < δ n;  hδ₁ : δ n ≤ 1;  hn : 1 + 2 * K ≤ ↑n
  --> hw : IsTilingWeight e n fun x => window e n (δ n) x ^ 2
  --> ⊢ (1 - (1 + 2 * K) / ↑n) ^ 3 ≤ autocorrelation (fun x => window e n (δ n) x ^ 2) r
  · have := hw.size_pos
    -- Both the window and its translate are 1 on a slightly smaller box.
    --> this : 0 < n
    have h := setIntegral_le_integral (s := edgeBox e (1 + K) (n - K))
      (hw.integrable_mul_comp_sub r) (.of_forall fun _ => by positivity)
    --> h : ∫ (x : Space) in edgeBox e (1 + K) (↑n - K), window e n (δ n) x ^ 2 * window e n (δ n) (x - r) ^ 2 ≤ ∫ (x : Space), window e n (δ n) x ^ 2 * window e n (δ n) (x - r) ^ 2
    rw [setIntegral_congr_fun (g := fun _ => 1) (isCompact_edgeBox he _ _).measurableSet
        fun x hx => ?_,
      setIntegral_one_eq_measureReal, volume_real_edgeBox he (by linarith),
      hw.integral_mul_comp_sub he, ← div_le_iff₀ (by positivity)] at h
    --> h : (↑n - K - (1 + K)) ^ 3 * cellVolume e / (↑n ^ 3 * cellVolume e) ≤ autocorrelation (fun x => window e n (δ n) x ^ 2) r
    · exact h.trans_eq' (by field)
    --> x : Space;  hx : x ∈ edgeBox e (1 + K) (↑n - K)
    --> ⊢ window e n (δ n) x ^ 2 * window e n (δ n) (x - r) ^ 2 = (fun x => 1) x
    · have hx' : x - r ∈ edgeBox e (δ n) n := fun k => by
        --> k : Fin 3  ⊢ ⟪dualEdge e k, x - r⟫ ∈ Icc (δ n) ↑n
        rw [inner_sub_right]
        --> ⊢ ⟪dualEdge e k, x⟫ - ⟪dualEdge e k, r⟫ ∈ Icc (δ n) ↑n
        constructor <;> linarith [(hx k).1, (hx k).2, abs_le.1 (hK k)]
      simp [window_eq_one hδ₀ hx',
        window_eq_one (n := n) hδ₀ (edgeBox_mono e (by linarith) (by linarith) hx)]
  --> n : ℕ;  hδ₀ : 0 < δ n;  hδ₁ : δ n ≤ 1;  hn : 1 + 2 * K ≤ ↑n
  --> hw : IsTilingWeight e n fun x => window e n (δ n) x ^ 2
  --> ⊢ autocorrelation (fun x => window e n (δ n) x ^ 2) r ≤ 1
  · exact hw.autocorrelation_le_one r

/-! ### The Hartree energy -/

/-- The Coulomb interaction of the charge densities `f` and `g`. -/
noncomputable def hartreePairing (f g : Space → ℝ) : ℝ := ∫ x, ∫ y, 1 / ‖x - y‖ * (f x * g y)

/-- The potential of a bounded charge, split into the parts from within and beyond distance `R`. -/
theorem exists_integral_one_div_norm_mul_le :
    ∃ C ≥ 0, ∀ R > 0, ∀ g : Space → ℝ, Integrable g → (∀ y, |g y| ≤ 1) →
      ∀ x, Integrable (fun y => 1 / ‖x - y‖ * g y) ∧
        ∫ y, ‖1 / ‖x - y‖ * g y‖ ≤ C * R ^ 2 + (∫ y, |g y|) / R := by
  obtain ⟨u, hu, hu₀, hu₁⟩ := exists_integrable_one_div_norm_le
  --> u : Space → ℝ;  hu : Integrable u volume;  hu₀ : 0 ≤ u;  hu₁ : ∀ (x : Space), 1 / ‖x‖ ≤ u x + 1
  refine ⟨∫ x, u x, integral_nonneg hu₀, fun R hR g hg hg₁ x => ?_⟩
  --> R : ℝ;  hR : R > 0;  g : Space → ℝ;  hg : Integrable g volume;  hg₁ : ∀ (y : Space), |g y| ≤ 1
  --> x : Space
  --> ⊢ … ∧ ∫ (y : Space), ‖1 / ‖x - y‖ * g y‖ ≤ (∫ (x : Space), u x) * R ^ 2 + (∫ (y : Space), |g y|) / R
  have hi := (hu.comp_smul (inv_ne_zero hR.ne')).comp_sub_left x
  --> hi : Integrable (fun t => u (R⁻¹ • (x - t))) volume
  have hi' := (hi.fun_add hg.abs).div_const R
  --> hi' : Integrable (fun x_1 => (u (R⁻¹ • (x - x_1)) + |g x_1|) / R) volume
  have hle (y) : ‖1 / ‖x - y‖ * g y‖ ≤ (u (R⁻¹ • (x - y)) + |g y|) / R :=
    calc _ = 1 / ‖R⁻¹ • (x - y)‖ * |g y| / R := by simp [norm_smul, abs_of_pos hR, field]
      _ ≤ _ := by grw [hu₁, add_one_mul, mul_le_of_le_one_right (hu₀ _) (hg₁ y)]
  have h := hi'.mono' ((Measurable.aestronglyMeasurable (by fun_prop)).fun_mul hg.1)
    (.of_forall hle)
  --> h : Integrable (fun i => 1 / ‖x - i‖ * g i) volume
  refine ⟨h, (integral_mono h.norm hi' hle).trans_eq ?_⟩
  --> ⊢ ∫ (x_1 : Space), (u (R⁻¹ • (x - x_1)) + |g x_1|) / R ∂volume = …
  rw [integral_div, integral_add hi hg.abs, integral_sub_left_eq_self fun y => u (R⁻¹ • y),
    Measure.integral_comp_inv_smul_of_nonneg _ _ hR.le]
  --> ⊢ (R ^ Module.finrank ℝ Space • ∫ (x : Space), u x ∂volume + ∫ (a : Space), |g a| ∂volume) / R = …
  simp [field]

/-- Two clouds of finite charge have a finite Coulomb energy, if one of them is bounded. -/
theorem integrable_hartreePairing (hf : Integrable f) (hg : Integrable g) (hg₁ : ∀ y, |g y| ≤ 1) :
    Integrable (fun p : Space × Space => 1 / ‖p.1 - p.2‖ * (f p.1 * g p.2))
      (volume.prod volume) := by
  obtain ⟨C, -, hC⟩ := exists_integral_one_div_norm_mul_le
  --> C : ℝ
  --> hC : ∀ R > 0, ∀ (g : Space → ℝ), Integrable g volume → (∀ (y : Space), |g y| ≤ 1) → ∀ (x : Space), Integrable (fun y => 1 / ‖x - y‖ * g y) volume ∧ ∫ (y : Space), ‖1 / ‖x - y‖ * g y‖ ≤ C * R ^ 2 + (∫ (y : Space), |g y|) / R
  choose hi hle using hC 1 one_pos g hg hg₁
  --> hi : ∀ (x : Space), Integrable (fun y => 1 / ‖x - y‖ * g y) volume
  --> hle : ∀ (x : Space), ∫ (y : Space), ‖1 / ‖x - y‖ * g y‖ ≤ C * 1 ^ 2 + (∫ (y : Space), |g y|) / 1
  have hm : AEStronglyMeasurable (fun p : Space × Space => 1 / ‖p.1 - p.2‖ * g p.2)
      (volume.prod volume) :=
    (Measurable.aestronglyMeasurable (by fun_prop)).fun_mul hg.1.comp_snd
  simp only [mul_left_comm _ (f _)]
  --> ⊢ Integrable (fun p => f p.1 * (1 / ‖p.1 - p.2‖ * g p.2)) (volume.prod volume)
  refine (integrable_prod_iff (hf.1.comp_fst.fun_mul hm)).2
    ⟨.of_forall fun x => (hi x).const_mul (f x), ?_⟩
  --> ⊢ Integrable (fun x => ∫ (y : Space), ‖f (x, y).1 * (1 / ‖(x, y).1 - (x, y).2‖ * g (x, y).2)‖) volume
  simp only [norm_mul (f _), integral_const_mul]
  --> ⊢ Integrable (fun x => ‖f x‖ * ∫ (a : Space), ‖1 / ‖x - a‖ * g a‖) volume
  exact hf.norm.mul_bdd hm.norm.integral_prod_right'
    (.of_forall fun x => (Real.norm_of_nonneg (by positivity)).trans_le (hle x))

/-- A bounded charge of total size `Q R³` has a Hartree energy of order `R⁵`. -/
theorem exists_hartreePairing_le (Q : ℝ) :
    ∃ C, ∀ R > 0, ∀ f : Space → ℝ, Integrable f →
      (∀ x, |f x| ≤ 1) → ∫ x, |f x| ≤ Q * R ^ 3 → hartreePairing f f ≤ C * R ^ 5 := by
  obtain ⟨C, hC₀, hC⟩ := exists_integral_one_div_norm_mul_le
  --> C : ℝ;  hC₀ : C ≥ 0
  --> hC : ∀ R > 0, ∀ (g : Space → ℝ), Integrable g volume → (∀ (y : Space), |g y| ≤ 1) → ∀ (x : Space), Integrable (fun y => 1 / ‖x - y‖ * g y) volume ∧ ∫ (y : Space), ‖1 / ‖x - y‖ * g y‖ ≤ C * R ^ 2 + (∫ (y : Space), |g y|) / R
  refine ⟨Q * (C + Q), fun R hR f hf hf₁ hQ => ?_⟩
  --> R : ℝ;  hR : R > 0;  f : Space → ℝ;  hf : Integrable f volume;  hf₁ : ∀ (x : Space), |f x| ≤ 1
  --> hQ : ∫ (x : Space), |f x| ≤ Q * R ^ 3  ⊢ hartreePairing f f ≤ Q * (C + Q) * R ^ 5
  have : 0 ≤ Q * R ^ 3 := le_trans (by positivity) hQ
  calc _ ≤ ∫ x, |f x| * (C * R ^ 2 + Q * R ^ 3 / R) := by
        refine (Real.le_norm_self _).trans
          (norm_integral_le_of_norm_le (hf.abs.mul_const _) (.of_forall fun x => ?_))
        --> x : Space  ⊢ ‖∫ (y : Space), 1 / ‖x - y‖ * (f x * f y)‖ ≤ |f x| * (C * R ^ 2 + Q * R ^ 3 / R)
        simp only [mul_left_comm _ (f x), integral_const_mul]
        --> ⊢ ‖f x * ∫ (a : Space), 1 / ‖x - a‖ * f a‖ ≤ |f x| * (C * R ^ 2 + Q * R ^ 3 / R)
        grw [norm_mul, norm_integral_le_integral_norm, (hC R hR f hf hf₁ x).2, hQ, Real.norm_eq_abs]
    _ ≤ Q * R ^ 3 * (C * R ^ 2 + Q * R ^ 3 / R) := by grw [integral_mul_const, hQ]
    _ = _ := by field

/-- The Hartree energy of a net charge: two self-energies, less twice the mutual energy. -/
theorem hartreePairing_sub_self (hf : Integrable f) (hg : Integrable g) (hf₁ : ∀ x, |f x| ≤ 1)
    (hg₁ : ∀ x, |g x| ≤ 1) :
    hartreePairing (f - g) (f - g) =
      hartreePairing f f - 2 * hartreePairing f g + hartreePairing g g := by
  have ff := integrable_hartreePairing hf hf hf₁
  --> ff : Integrable (fun p => 1 / ‖p.1 - p.2‖ * (f p.1 * f p.2)) (volume.prod volume)
  have fg := integrable_hartreePairing hf hg hg₁
  --> fg : Integrable (fun p => 1 / ‖p.1 - p.2‖ * (f p.1 * g p.2)) (volume.prod volume)
  have gf := integrable_hartreePairing hg hf hf₁
  --> gf : Integrable (fun p => 1 / ‖p.1 - p.2‖ * (g p.1 * f p.2)) (volume.prod volume)
  have gg := integrable_hartreePairing hg hg hg₁
  --> gg : Integrable (fun p => 1 / ‖p.1 - p.2‖ * (g p.1 * g p.2)) (volume.prod volume)
  have h : hartreePairing g f = hartreePairing f g :=
    (integral_integral_swap gf).trans (by simp only [hartreePairing, norm_sub_rev, mul_comm])
  simp only [hartreePairing, Pi.sub_apply, sub_mul, mul_sub] at h ⊢
  --> h : ∫ (x : Space) (y : Space), 1 / ‖x - y‖ * (g x * f y) = ∫ (x : Space) (y : Space), 1 / ‖x - y‖ * (f x * g y)
  --> ⊢ ∫ (x : Space) (y : Space), 1 / ‖x - y‖ * (f x * f y) - 1 / ‖x - y‖ * (g x * f y) - (1 / ‖x - y‖ * (f x * g y) - 1 / ‖x - y‖ * (g x * g y)) = ((∫ (x : Space) (y : Space), 1 / ‖x - y‖ * (f x * f y)) - 2 * ∫ (x : Space) (y : Space), 1 / ‖x - y‖ * (f x * g y)) + ∫ (x : Space) (y : Space), 1 / ‖x - y‖ * (g x * g y)
  linarith [integral_integral_sub (ff.sub' gf) (fg.sub' gg), integral_integral_sub ff gf,
    integral_integral_sub fg gg]

theorem hartreePairing_indicator (f : Space → ℝ) {s : Set Space} (hs : MeasurableSet s) :
    hartreePairing f (s.indicator 1) = ∫ x, (∫ y in s, 1 / ‖x - y‖) * f x := by
  simp only [hartreePairing, ← integral_mul_const, ← integral_indicator hs]
  --> ⊢ ∫ (x : Space) (y : Space), 1 / ‖x - y‖ * (f x * s.indicator 1 y) = ∫ (x : Space), ∫ (a : Space), s.indicator (fun y => 1 / ‖x - y‖) a * f x ∂volume
  simp [indicator]

theorem integrable_indicator_region : Integrable ((region e n).indicator (1 : Space → ℝ)) :=
  (integrableOn_const (volume_region_ne_top e n)).integrable_indicator (measurableSet_region e n)

/-- The classical energy of electrons with density `w / cellVolume e` and of the background. -/
theorem IsTilingWeight.hartreePairing_sub_indicator (hw : IsTilingWeight e n w)
    (he : 0 < cellVolume e) :
    hartreePairing (w - (region e n).indicator 1) (w - (region e n).indicator 1) =
      (∫ r, 1 / ‖r‖ * autocorrelation w r) * (n ^ 3 * cellVolume e) -
        2 * cellVolume e * (∫ x, backgroundPotential e n x * w x) +
        2 * cellVolume e ^ 2 * backgroundEnergy e n := by
  have hs := measurableSet_region e n
  --> hs : MeasurableSet (region e n)
  rw [hartreePairing_sub_self hw.integrable integrable_indicator_region
      (fun x => (abs_of_nonneg (hw.nonneg x)).trans_le (hw.le_one x))
      (fun x => by by_cases h : x ∈ region e n <;> simp [h]),
    hartreePairing_indicator _ hs, hartreePairing_indicator _ hs, hartreePairing,
    backgroundEnergy_eq n he, hw.integral_integral_comp_sub he locallyIntegrable_one_div_norm,
    ← integral_indicator hs]
  --> ⊢ (… - 2 * ∫ (x : Space), (∫ (y : Space) in region e n, 1 / ‖x - y‖) * w x) + ∫ (x : Space), (∫ (y : Space) in region e n, 1 / ‖x - y‖) * (region e n).indicator 1 x = ((∫ (r : Space), 1 / ‖r‖ * autocorrelation w r) * (↑n ^ 3 * cellVolume e) - …) + 2 * cellVolume e ^ 2 * ((1 / cellVolume e) ^ 2 / 2 * ∫ (x : Space), (region e n).indicator (fun r => ∫ (y : Space) in region e n, 1 / ‖r - y‖) x ∂volume)
  simp only [backgroundPotential_eq n he, mul_assoc, integral_const_mul, indicator, mul_ite,
    Pi.one_apply, mul_one, mul_zero]
  --> ⊢ (… + ∫ (x : Space), if x ∈ region e n then ∫ (y : Space) in region e n, 1 / ‖x - y‖ else 0) = … - 2 * (cellVolume e * (1 / cellVolume e * ∫ (a : Space), (∫ (y : Space) in region e n, 1 / ‖a - y‖) * w a)) + 2 * (cellVolume e ^ 2 * ((1 / cellVolume e) ^ 2 / 2 * ∫ (x : Space), if x ∈ region e n then ∫ (y : Space) in region e n, 1 / ‖x - y‖ else 0 ∂volume))
  field

end Jellium

end Jellium.Upper.Autocorrelation

section Jellium.Upper.Periodic

/-!
# Periodic states

A periodic state has `n ^ 3` electrons on the torus with periods `n • e k`, and a pair density that
depends only on the separation. Its one-particle density is then uniform. It may be a mixture of
wave functions, and then only the mixture has to be normalised and uniform.

We write the pair density as `ρ (ρ + h (x - y))`, where `h` is the exchange-correlation *hole*. A
trial state enters the upper bound only through `HasPeriodicState`, which records `h` and its
kinetic energy. The number of electrons is written `M + 2`, so that we can single out two of them.

## Main statements

* `IsTilingWeight.integral_prod_mul`: windows integrate a periodic function over the torus.
* `IsPeriodicMixture.integral_density_vecCons` and `IsPeriodicMixture.integral_density_vecCons₂`:
  the distributions of one and of two electrons.
-/

open MeasureTheory
open Matrix (vecCons)
open scoped Shortcuts

namespace Jellium

variable (e : Fin 3 → Space) (n : ℕ) {N M up : ℕ} {Y : Type*} {A : Type} [MeasurableSpace A]

/-- `P` has the periods `n • e k` in each particle separately. -/
def IsMultiPeriodic (P : (Fin N → Space) → Y) : Prop :=
  ∀ (m : Fin N → Fin 3 → ℤ) x, P (x + fun i => latticeVector e n (m i)) = P x

/-- The density of pairs of electrons at `x` and `y`, with any spins, on the torus. -/
noncomputable def torusPairDensity (Ψ : (Fin (M + 2) → Electron) → ℂ) (x y : Space) : ℝ :=
  (M + 2) * (M + 1) *
    ∑ s, ∑ s', ∫ z, ‖Ψ (vecCons (x, s) (vecCons (y, s') z))‖ ^ 2 ∂configMeasure (region e n)

/-- The kinetic energy per electron on the torus. -/
noncomputable def torusKinetic (Ψ : (Fin (M + 1) → Electron) → ℂ) : ℝ :=
  ∫ z, kineticDensity Ψ 0 z ∂configMeasure (region e n)

/-- The density of the positions in a mixture of the wave functions `Ψ a`. -/
noncomputable def mixedDensity (μ : Measure A) (Ψ : A → (Fin N → Electron) → ℂ)
    (x : Fin N → Space) : ℝ :=
  ∫ a, spinSum (‖Ψ a ·‖ ^ 2) x ∂μ

/-- `Ψ` is a normalised state of `n ^ 3` electrons on the torus, `up` of them with spin up, whose
exchange-correlation hole is `h`. -/
structure IsPeriodicState (up : ℕ) (Ψ : (Fin (M + 2) → Electron) → ℂ) (h : Space → ℝ) : Prop
    extends IsFermionic up Ψ where
  card : M + 2 = n ^ 3
  periodic : ∀ σ, IsMultiPeriodic e n fun x => Ψ (withSpin σ x)
  normalised : ∫ z, ‖Ψ z‖ ^ 2 ∂configMeasure (region e n) = 1
  pairDensity : ∀ x y,
    torusPairDensity e n Ψ x y = 1 / cellVolume e * (1 / cellVolume e + h (x - y))

/-- The wave functions `Ψ a`, with the weights `μ`, form a normalised mixed state of `n ^ 3`
electrons on the torus, whose exchange-correlation hole is `h`. -/
structure IsPeriodicMixture (up : ℕ) (μ : Measure A) (Ψ : A → (Fin (M + 2) → Electron) → ℂ)
    (h : Space → ℝ) : Prop where
  sFinite : SFinite μ
  card : M + 2 = n ^ 3
  fermionic : ∀ a, IsFermionic up (Ψ a)
  periodic : ∀ a σ, IsMultiPeriodic e n fun x => Ψ a (withSpin σ x)
  measurable : ∀ z, Measurable (Ψ · z)
  dominated : ∃ G, Integrable G μ ∧ ∀ a z, ‖Ψ a z‖ ^ 2 ≤ G a
  integrable_kinetic : Integrable (fun a => torusKinetic e n (Ψ a)) μ
  normalised : ∫ a, ∫ z, ‖Ψ a z‖ ^ 2 ∂configMeasure (region e n) ∂μ = 1
  pairDensity : ∀ x y,
    ∫ a, torusPairDensity e n (Ψ a) x y ∂μ = 1 / cellVolume e * (1 / cellVolume e + h (x - y))

/-- Some periodic mixture has the hole `h` and a kinetic energy per electron of at most `t`. -/
def HasPeriodicState (up : ℕ) (t : ℝ) (h : Space → ℝ) : Prop :=
  ∃ (M : ℕ) (A : Type) (_ : MeasurableSpace A) (μ : Measure A)
      (Ψ : A → (Fin (M + 2) → Electron) → ℂ),
    IsPeriodicMixture e n up μ Ψ h ∧ ∫ a, torusKinetic e n (Ψ a) ∂μ ≤ t

variable {e n}

/-! ### Periodic functions of many particles -/

theorem IsMultiPeriodic.tail {P : (Fin (N + 1) → Space) → Y} (hP : IsMultiPeriodic e n P)
    (r : Space) : IsMultiPeriodic e n fun x => P (vecCons r x) := fun m x =>
  .trans (congrArg P (funext (Fin.cases (by simp) fun _ => rfl))) (hP (vecCons 0 m) _)

theorem IsMultiPeriodic.head {P : (Fin (N + 1) → Space) → Y} (hP : IsMultiPeriodic e n P)
    (m : Fin 3 → ℤ) (r : Space) (x : Fin N → Space) :
    P (vecCons (r + latticeVector e n m) x) = P (vecCons r x) :=
  .trans (congrArg P (funext (Fin.cases rfl fun _ => by simp))) (hP (vecCons m 0) _)

theorem hasCompactSupport_prod_apply {f : Fin N → Space → ℝ} (hf : ∀ i, HasCompactSupport (f i)) :
    HasCompactSupport fun x : Fin N → Space => ∏ i, f i (x i) := by
  refine .intro (isCompact_univ_pi hf) fun x hx => ?_
  obtain ⟨i, hi⟩ := not_forall.1 (Set.mem_univ_pi.not.1 hx)
  exact Finset.prod_eq_zero (Finset.mem_univ i) (image_eq_zero_of_notMem_tsupport hi)

theorem integrable_prod_apply_mul {f : Fin N → Space → ℝ} (hc : ∀ i, Continuous (f i))
    (hf : ∀ i, HasCompactSupport (f i)) {P : (Fin N → Space) → ℝ} (hP : Continuous P) :
    Integrable fun x : Fin N → Space => (∏ i, f i (x i)) * P x :=
  Continuous.integrable_of_hasCompactSupport (by fun_prop)
    (hasCompactSupport_prod_apply hf).mul_right

theorem continuous_integral_pi_region {F : Space → (Fin N → Space) → ℝ}
    (hF : Continuous F.uncurry) :
    Continuous fun r => ∫ x, F r x ∂.pi fun _ => volume.restrict (region e n) := by
  rw [← Measure.restrict_pi_pi]
  --> ⊢ Continuous fun r => ∫ (x : Fin N → Space) in Set.univ.pi fun i => region e n, F r x ∂Measure.pi fun x => volume
  exact continuous_parametric_integral_of_continuous hF
    (isCompact_univ_pi fun _ => isCompact_region e n)

/-- A tiling weight for each particle integrates a periodic function over the torus. -/
theorem IsTilingWeight.integral_prod_mul {w : Space → ℝ} (hw : IsTilingWeight e n w)
    (he : 0 < cellVolume e) {P : (Fin N → Space) → ℝ} (hc : Continuous P)
    (hP : IsMultiPeriodic e n P) :
    ∫ x, (∏ i, w (x i)) * P x ∂.pi (fun _ => volume) =
      ∫ x, P x ∂.pi fun _ => volume.restrict (region e n) := by
  induction N with
  --> P : (Fin 0 → Space) → ℝ
  --> ⊢ (∫ (x : Fin 0 → Space), (∏ i, w (x i)) * P x ∂Measure.pi fun x => volume) = ∫ (x : Fin 0 → Space), P x ∂…
  | zero => simp [Measure.pi_of_empty _]
  | succ N ih =>
    --> ih : ∀ {P : (Fin N → Space) → ℝ}, Continuous P → IsMultiPeriodic e n P → (∫ (x : Fin N → Space), (∏ i, w (x i)) * P x ∂Measure.pi fun x => volume) = ∫ (x : Fin N → Space), P x ∂Measure.pi fun x => volume.restrict (region e n)
    --> P : (Fin (N + 1) → Space) → ℝ
    --> ⊢ (∫ (x : Fin (N + 1) → Space), (∏ i, w (x i)) * P x ∂Measure.pi fun x => volume) = ∫ (x : Fin (N + 1) → Space), P x ∂…
    rw [integral_eq_integral_vecCons (integrable_pi_restrict (isCompact_region e n) hc),
      integral_eq_integral_vecCons (μ := volume)
        (integrable_prod_apply_mul (fun _ => hw.continuous) (fun _ => hw.hasCompactSupport) hc),
      ← hw.integral_smul he (continuous_integral_pi_region (by fun_prop))
        fun m r => by simp only [hP.head]]
    --> ⊢ (∫ (x : Space), ∫ (z : Fin N → Space), (∏ i, w (vecCons x z i)) * P (vecCons x z) ∂Measure.pi fun x => volume) = ∫ (x : Space), w x • ∫ (x_1 : Fin N → Space), P (vecCons x x_1) ∂…
    congr with r
    --> r : Space
    --> ⊢ (∫ (z : Fin N → Space), (∏ i, w (vecCons r z i)) * P (vecCons r z) ∂Measure.pi fun x => volume) = w r • ∫ (x : Fin N → Space), P (vecCons r x) ∂…
    simp [Fin.prod_univ_succ, mul_assoc, integral_const_mul, ih (by fun_prop) (hP.tail r)]

/-- Continuous periodic functions are bounded. -/
theorem exists_bound_of_periodic (he : 0 < cellVolume e) (hn : 0 < n) {E : Type*}
    [NormedAddCommGroup E] {f : (Fin N → Space) → E} (hf : Continuous f)
    (hp : IsMultiPeriodic e n f) : ∃ C, ∀ x, ‖f x‖ ≤ C := by
  obtain ⟨C, hC⟩ := (isCompact_univ_pi fun _ : Fin N =>
    isCompact_closedBall (0 : Space) (n * ∑ k, ‖e k‖)).exists_bound_of_continuousOn hf.continuousOn
  --> C : ℝ;  hC : ∀ x ∈ Set.univ.pi fun x => Metric.closedBall 0 (↑n * ∑ k, ‖e k‖), ‖f x‖ ≤ C
  refine ⟨C, fun x => ?_⟩
  --> x : Fin N → Space
  rw [← sub_add_cancel x fun i => latticeVector e n (latticeIndex e n (x i)), hp]
  --> ⊢ ‖f (x - fun i => (latticeVector e ↑n) (latticeIndex e (↑n) (x i)))‖ ≤ C
  exact hC _ fun i _ =>
    mem_closedBall_zero_iff.2 (norm_sub_latticeVector_le he (Nat.cast_pos.2 hn) (x i))

/-- A single wave function is a mixture. -/
theorem IsPeriodicState.hasPeriodicState {Ψ : (Fin (M + 2) → Electron) → ℂ} {h : Space → ℝ} {t : ℝ}
    (hΨ : IsPeriodicState e n up Ψ h) (he : 0 < cellVolume e) (ht : torusKinetic e n Ψ ≤ t) :
    HasPeriodicState e n up t h := by
  obtain ⟨C, hC⟩ := exists_bound_of_periodic he
    (n.pos_of_ne_zero fun hn => by simpa [hn] using hΨ.card)
    (continuous_pi fun σ => (hΨ.smooth σ).continuous) fun m x => funext (hΨ.periodic · m x)
  --> C : ℝ;  hC : ∀ (x : Fin (M + 2) → Space), ‖fun σ => Ψ (withSpin σ x)‖ ≤ C
  refine ⟨M, Unit, _, .dirac (), fun _ => Ψ,
    ⟨inferInstance, hΨ.card, fun _ => hΨ.1,
      fun _ => hΨ.periodic, fun _ => measurable_const, ⟨_, integrable_const (C ^ 2), fun _ z => ?_⟩,
      integrable_const _, (integral_dirac ..).trans hΨ.normalised,
      fun x y => (integral_dirac ..).trans (hΨ.pairDensity x y)⟩,
    (integral_dirac ..).trans_le ht⟩
  --> x✝ : Unit;  z : Fin (M + 2) → Electron  ⊢ ‖Ψ z‖ ^ 2 ≤ C ^ 2
  exact pow_le_pow_left₀ (norm_nonneg _)
    ((pi_norm_le_iff_of_nonempty _).1 (hC fun i => (z i).1) fun i => (z i).2) 2

namespace IsPeriodicMixture

variable {μ : Measure A} {Ψ : A → (Fin (M + 2) → Electron) → ℂ} {h : Space → ℝ}
  (hΨ : IsPeriodicMixture e n up μ Ψ h)
include hΨ

/-! ### The densities of a mixture -/

theorem size_pos : 0 < n := n.pos_of_ne_zero fun hn => by simpa [hn] using hΨ.card

theorem cast_card : (M + 2 : ℝ) = n ^ 3 := mod_cast hΨ.card

theorem continuous_spinSum (a : A) : Continuous (spinSum (‖Ψ a ·‖ ^ 2)) :=
  Jellium.continuous_spinSum ((hΨ.fermionic a).continuous.norm.pow 2)

theorem measurable_spinSum (x : Fin (M + 2) → Space) :
    Measurable fun a => spinSum (‖Ψ a ·‖ ^ 2) x :=
  Finset.measurable_sum _ fun _ _ => (hΨ.measurable _).norm.pow_const 2

theorem dominated_spinSum : ∃ G, Integrable G μ ∧ ∀ a x, ‖spinSum (‖Ψ a ·‖ ^ 2) x‖ ≤ G a :=
  let ⟨_, hG, hle⟩ := hΨ.dominated
  ⟨_, integrable_finsetSum .univ fun _ _ => hG,
    fun a _ => norm_sum_le_of_le _ fun _ _ => (abs_sq _).trans_le (hle a _)⟩

theorem continuous_density : Continuous (mixedDensity μ Ψ) :=
  let ⟨_, hG, hle⟩ := hΨ.dominated_spinSum
  continuous_of_dominated (fun x => (hΨ.measurable_spinSum x).aestronglyMeasurable)
    (fun x => .of_forall (hle · x)) hG (.of_forall hΨ.continuous_spinSum)

theorem periodic_density : IsMultiPeriodic e n (mixedDensity μ Ψ) := fun m x => by
  --> ⊢ mixedDensity μ Ψ (x + fun i => (latticeVector e ↑n) (m i)) = mixedDensity μ Ψ x
  simp only [mixedDensity, spinSum, hΨ.periodic _ _ m]

theorem periodic_kineticDensity (a : A) (i : Fin (M + 2)) :
    IsMultiPeriodic e n (spinSum (kineticDensity (Ψ a) i)) := fun m x => by
  --> ⊢ spinSum (kineticDensity (Ψ a) i) (x + fun i => (latticeVector e ↑n) (m i)) = spinSum (kineticDensity (Ψ a) i) x
  simp only [spinSum, (hΨ.fermionic a).kineticDensity_withSpin, ← fderiv_comp_add_right,
    hΨ.periodic a _ m]

/-- Mixing commutes with integrals over the positions. -/
theorem integral_mul_density {ν : Measure (Fin N → Space)} [SFinite ν] {K : (Fin N → Space) → ℝ}
    (hK : Integrable K ν) {x : (Fin N → Space) → Fin (M + 2) → Space} (hx : Continuous x) :
    Integrable (fun a => ∫ y, K y * spinSum (‖Ψ a ·‖ ^ 2) (x y) ∂ν) μ ∧
    ∫ y, K y * mixedDensity μ Ψ (x y) ∂ν = ∫ a, ∫ y, K y * spinSum (‖Ψ a ·‖ ^ 2) (x y) ∂ν ∂μ := by
  obtain ⟨G, hG, hle⟩ := hΨ.dominated_spinSum
  --> G : A → ℝ;  hG : Integrable G μ
  --> hle : ∀ (a : A) (x : Fin (M + 2) → Space), ‖spinSum (fun x => ‖Ψ a x‖ ^ 2) x‖ ≤ G a
  have := hΨ.sFinite
  --> this : SFinite μ
  have hm := measurable_uncurry_of_continuous_of_measurable
    (fun a => (hΨ.continuous_spinSum a).comp' hx) fun y => hΨ.measurable_spinSum (x y)
  --> hm : Measurable (Function.uncurry fun i a => spinSum (fun x => ‖Ψ a x‖ ^ 2) (x i))
  have hi := (hK.norm.mul_prod hG).mono' (hK.1.comp_fst.mul hm.aestronglyMeasurable)
    (.of_forall fun _ => norm_mul_le_of_le le_rfl (hle _ _))
  --> hi : Integrable ((fun z => K z.1) * Function.uncurry fun i a => spinSum (fun x => ‖Ψ a x‖ ^ 2) (x i)) (ν.prod μ)
  simp only [mixedDensity, ← integral_const_mul]
  --> ⊢ … ∧ ∫ (y : Fin N → Space), ∫ (a : A), … ∂μ ∂ν = ∫ (a : A), ∫ (y : Fin N → Space), K y * spinSum (fun x => ‖Ψ a x‖ ^ 2) (x y) ∂ν ∂μ
  exact ⟨hi.integral_prod_right, integral_integral_swap hi⟩

theorem integral_density_comp {x : (Fin N → Space) → Fin (M + 2) → Space} (hx : Continuous x) :
    ∫ y, mixedDensity μ Ψ (x y) ∂.pi (fun _ => volume.restrict (region e n)) =
      ∫ a, ∫ y, spinSum (‖Ψ a ·‖ ^ 2) (x y) ∂.pi (fun _ => volume.restrict (region e n)) ∂μ := by
  simpa only [one_mul] using (hΨ.integral_mul_density
    (integrable_pi_restrict (isCompact_region e n) (continuous_const (y := 1))) hx).2

theorem integral_density :
    ∫ x, mixedDensity μ Ψ x ∂.pi (fun _ => volume.restrict (region e n)) = 1 := by
  simp only [hΨ.integral_density_comp continuous_id', hΨ.normalised,
    integral_spinSum (isCompact_region e n) ((hΨ.fermionic _).continuous.norm.fun_pow 2)]

/-- The distribution of the positions of two electrons. -/
theorem integral_density_vecCons₂ (x y : Space) :
    ∫ z, mixedDensity μ Ψ (vecCons x (vecCons y z)) ∂.pi (fun _ => volume.restrict (region e n)) =
      1 / cellVolume e * (1 / cellVolume e + h (x - y)) / ((M + 2) * (M + 1)) := by
  rw [← hΨ.pairDensity, hΨ.integral_density_comp (by fun_prop), ← integral_div]
  --> ⊢ ∫ (a : A), ∫ (y_1 : Fin M → Space), spinSum (fun x => ‖Ψ a x‖ ^ 2) (vecCons x (vecCons y y_1)) ∂… ∂μ = ∫ (a : A), torusPairDensity e n (Ψ a) x y / ((↑M + 2) * (↑M + 1)) ∂μ
  refine integral_congr_ae (.of_forall fun a => ?_)
  --> a : A  ⊢ (fun a => …) a = (fun a => …) a
  have := (hΨ.fermionic a).continuous
  --> this : Continuous (Ψ a)
  simp only [torusPairDensity, spinSum_vecCons, ← Fintype.sum_prod_type']
  --> ⊢ (∫ (y_1 : Fin M → Space), ∑ x_1, spinSum (fun z => ‖Ψ a (vecCons (x, x_1.1) (vecCons (y, x_1.2) z))‖ ^ 2) y_1 ∂…) = ((↑M + 2) * (↑M + 1) * ∑ x_1, ∫ (z : Fin M → Electron), ‖Ψ a (vecCons (x, x_1.1) (vecCons (y, x_1.2) z))‖ ^ 2 ∂configMeasure (region e n)) / ((↑M + 2) * (↑M + 1))
  rw [mul_div_cancel_left₀ _ (by positivity),
    integral_finsetSum _ fun _ _ => integrable_pi_restrict (isCompact_region e n) (by fun_prop)]
  --> ⊢ (∑ i, ∫ (a_1 : Fin M → Space), spinSum (fun z => ‖Ψ a (vecCons (x, i.1) (vecCons (y, i.2) z))‖ ^ 2) a_1 ∂…) = …
  exact Finset.sum_congr rfl fun _ _ => integral_spinSum (isCompact_region e n) (by fun_prop)

variable (he : 0 < cellVolume e)
include he

theorem hole_eq (r : Space) :
    h r = (M + 2) * (M + 1) * cellVolume e * ∫ z,
        mixedDensity μ Ψ (vecCons r (vecCons 0 z)) ∂.pi (fun _ => volume.restrict (region e n)) -
      1 / cellVolume e := by
  rw [hΨ.integral_density_vecCons₂, sub_zero]
  --> ⊢ h r = (↑M + 2) * (↑M + 1) * cellVolume e * (1 / cellVolume e * (1 / cellVolume e + h r) / ((↑M + 2) * (↑M + 1))) - 1 / cellVolume e
  field

theorem continuous_hole : Continuous h := by
  rw [funext (hΨ.hole_eq he)]
  --> ⊢ Continuous fun x => ((↑M + 2) * (↑M + 1) * cellVolume e * ∫ (z : Fin M → Space), mixedDensity μ Ψ (vecCons x (vecCons 0 z)) ∂Measure.pi fun x => volume.restrict (region e n)) - 1 / cellVolume e
  have := hΨ.continuous_density
  --> this : Continuous (mixedDensity μ Ψ)
  refine ((continuous_integral_pi_region ?_).const_mul _).fun_sub continuous_const
  --> ⊢ Continuous (Function.uncurry fun x z => mixedDensity μ Ψ (vecCons x (vecCons 0 z)))
  fun_prop

theorem periodic_hole : IsLatticePeriodic e n h := fun m r => by
  --> ⊢ h (r + (latticeVector e ↑n) m) = h r
  simp only [hΨ.hole_eq he, hΨ.periodic_density.head]

/-- The hole is no deeper than the density. -/
theorem neg_le_hole (r : Space) : -(1 / cellVolume e) ≤ h r := by
  rw [hΨ.hole_eq he, le_sub_iff_add_le, neg_add_cancel]
  --> ⊢ 0 ≤ (↑M + 2) * (↑M + 1) * cellVolume e * ∫ (z : Fin M → Space), mixedDensity μ Ψ (vecCons r (vecCons 0 z)) ∂Measure.pi fun x => volume.restrict (region e n)
  unfold mixedDensity spinSum
  --> ⊢ 0 ≤ (↑M + 2) * (↑M + 1) * cellVolume e * ∫ (z : Fin M → Space), ∫ (a : A), ∑ σ, (fun x => ‖Ψ a x‖ ^ 2) (withSpin σ (vecCons r (vecCons 0 z))) ∂μ ∂…
  positivity

/-- The distribution of the position of one electron is uniform. -/
theorem integral_density_vecCons (x : Space) :
    ∫ z, mixedDensity μ Ψ (vecCons x z) ∂.pi (fun _ => volume.restrict (region e n)) =
      (n ^ 3 * cellVolume e)⁻¹ := by
  have := hΨ.continuous_density
  --> this : Continuous (mixedDensity μ Ψ)
  have := hΨ.continuous_hole he
  --> this : Continuous h
  let g (r : Space) := 1 / cellVolume e * (1 / cellVolume e + h r) / ((M + 2) * (M + 1))
  have hg : IsLatticePeriodic e n g := fun m r => by simp only [g, hΨ.periodic_hole he m]
  -- Integrating out the second electron gives a constant, which the normalisation fixes.
  have hconst (x) :
      ∫ z, mixedDensity μ Ψ (vecCons x z) ∂.pi (fun _ => volume.restrict (region e n)) =
        ∫ r in region e n, g r := by
    rw [integral_eq_integral_vecCons (integrable_pi_restrict (isCompact_region e n) (by fun_prop)),
      ← hg.setIntegral_comp_sub he (by fun_prop) hΨ.size_pos x]
    --> ⊢ (∫ (x_1 : Space) in region e n, ∫ (z : Fin M → Space), mixedDensity μ Ψ (vecCons x (vecCons x_1 z)) ∂…) = ∫ (y : Space) in region e n, g (x - y)
    simp only [hΨ.integral_density_vecCons₂, g]
  --> hconst : ∀ (x : Space), (∫ (z : Fin (M + 1) → Space), mixedDensity μ Ψ (vecCons x z) ∂Measure.pi fun x => volume.restrict (region e n)) = ∫ (r : Space) in region e n, g r
  refine eq_inv_of_mul_eq_one_right ?_
  --> ⊢ (↑n ^ 3 * cellVolume e * ∫ (z : Fin (M + 1) → Space), mixedDensity μ Ψ (vecCons x z) ∂…) = 1
  rw [← hΨ.integral_density, integral_eq_integral_vecCons
    (integrable_pi_restrict (isCompact_region e n) hΨ.continuous_density)]
  --> ⊢ … = ∫ (x : Space) in region e n, ∫ (z : Fin (M + 1) → Space), mixedDensity μ Ψ (vecCons x z) ∂Measure.pi fun x => volume.restrict (region e n)
  simp only [hconst, setIntegral_const, volume_real_region n he, smul_eq_mul]

end IsPeriodicMixture

end Jellium

end Jellium.Upper.Periodic

section Jellium.Upper.Variational

/-!
# The variational principle for complex wave functions with spin

The states of `Problem.lean` are real and normalised, and their first electrons have spin up.
A lower bound on their energy extends to unnormalised functions by scaling, to complex functions
by adding the real and imaginary parts, and to wave functions with spin by adding the components,
each of which has the required form once the electrons are relabelled.

## Main statement

* `IsFermionic.variational`: if `c` is below the energy of every state of the problem, then
  `c ⟨Ψ, Ψ⟩ ≤ ⟨Ψ, H Ψ⟩`.
-/

open MeasureTheory Finset
open scoped Shortcuts

namespace Jellium

variable {e : Fin 3 → Space} {n N up : ℕ} {c : ℝ}

/-- The repulsion as a sum over ordered pairs. The diagonal drops out, since `1 / 0 = 0` in Lean. -/
theorem potential_eq_half_sum (x : Fin N → Space) :
    potential e n x = (∑ i, ∑ j, 1 / ‖x i - x j‖) / 2 - ∑ i, backgroundPotential e n (x i) +
      backgroundEnergy e n := by
  have h (i j : Fin N) : 1 / ‖x i - x j‖ =
      (if j < i then 1 / ‖x i - x j‖ else 0) + if i < j then 1 / ‖x j - x i‖ else 0 := by
    rcases lt_trichotomy i j with h | rfl | h
    --> h : i < j
    exacts [by simp [h, h.not_gt, norm_sub_rev], by simp, by simp [h, h.not_gt]]
  rw [Fintype.sum_congr _ _ fun i => Fintype.sum_congr _ _ (h i)]
  --> ⊢ potential e n x = (∑ a, ∑ a_1, ((if a_1 < a then 1 / ‖x a - x a_1‖ else 0) + if a < a_1 then 1 / ‖x a_1 - x a‖ else 0)) / 2 - ∑ i, backgroundPotential e n (x i) + backgroundEnergy e n
  simp only [sum_add_distrib, potential, ← filter_gt_eq_Iio, sum_filter]
  --> ⊢ (∑ x_1, ∑ a, if a < x_1 then 1 / ‖x x_1 - x a‖ else 0) - ∑ i, backgroundPotential e n (x i) + backgroundEnergy e n = ((∑ x_1, ∑ x_2, if x_2 < x_1 then 1 / ‖x x_1 - x x_2‖ else 0) + ∑ x_1, ∑ x_2, if x_1 < x_2 then 1 / ‖x x_2 - x x_1‖ else 0) / 2 - ∑ i, backgroundPotential e n (x i) + backgroundEnergy e n
  rw [sum_comm (f := fun i j => if i < j then _ else _), add_self_div_two]

theorem potential_relabel (π : Equiv.Perm (Fin N)) (x : Fin N → Space) :
    potential e n (x ∘ π) = potential e n x := by
  simp only [potential_eq_half_sum]
  --> ⊢ (∑ i, ∑ j, 1 / ‖(x ∘ ⇑π) i - (x ∘ ⇑π) j‖) / 2 - ∑ i, backgroundPotential e n ((x ∘ ⇑π) i) + backgroundEnergy e n = (∑ i, ∑ j, 1 / ‖x i - x j‖) / 2 - ∑ i, backgroundPotential e n (x i) + backgroundEnergy e n
  congr 2
  --> ⊢ (∑ i, ∑ j, 1 / ‖(x ∘ ⇑π) i - (x ∘ ⇑π) j‖) / 2 = (∑ i, ∑ j, 1 / ‖x i - x j‖) / 2
  · exact congrArg (· / 2) (Fintype.sum_equiv π _ _ fun _ => Fintype.sum_equiv π _ _ fun _ => rfl)
  --> ⊢ ∑ i, backgroundPotential e n ((x ∘ ⇑π) i) = ∑ i, backgroundPotential e n (x i)
  · exact Fintype.sum_equiv π _ _ fun _ => rfl

section Density

variable {E : Type*} [NormedAddCommGroup E] [NormedSpace ℝ E] {ψ : (Fin N → Space) → E}

variable (e n c ψ) in
/-- The integrand of `⟨ψ, (H - c) ψ⟩`. -/
noncomputable def excessEnergyDensity (x : Fin N → Space) : ℝ :=
  ∑ i, 1 / 2 * ∑ k, ‖fderiv ℝ ψ x (Pi.single i (EuclideanSpace.single k 1))‖ ^ 2 +
    potential e n x * ‖ψ x‖ ^ 2 - c * ‖ψ x‖ ^ 2

/-- A smooth wave function of compact support has finite kinetic energy, Coulomb energy and norm. -/
theorem integrable_energy_terms (he : 0 < cellVolume e) (n : ℕ) (hψ : ContDiff ℝ (⊤ : ℕ∞) ψ)
    (hs : HasCompactSupport ψ) :
    (∀ i, Integrable fun x =>
      1 / 2 * ∑ k, ‖fderiv ℝ ψ x (Pi.single i (EuclideanSpace.single k 1))‖ ^ 2) ∧
    (Integrable fun x => potential e n x * ‖ψ x‖ ^ 2) ∧ Integrable fun x => ‖ψ x‖ ^ 2 := by
  have hd := hψ.continuous_fderiv (by simp)
  --> hd : Continuous (fderiv ℝ ψ)
  have hc := hψ.continuous.norm.pow 2
  --> hc : Continuous ((fun x => ‖ψ x‖) ^ 2)
  have hs' := hs.comp_left (g := fun v => ‖v‖ ^ 2) (by simp)
  --> hs' : HasCompactSupport ((fun v => ‖v‖ ^ 2) ∘ ψ)
  refine ⟨fun i => Continuous.integrable_of_hasCompactSupport (by fun_prop) ?_,
    integrable_potential_mul n he hc hs', hc.integrable_of_hasCompactSupport hs'⟩
  --> i : Fin N
  --> ⊢ HasCompactSupport fun x => 1 / 2 * ∑ k, ‖(fderiv ℝ ψ x) (Pi.single i (EuclideanSpace.single k 1))‖ ^ 2
  exact (hs.fderiv ℝ).mono fun x hx h => hx (by simp [h])

end Density

variable (he : 0 < cellVolume e) (hc : ∀ ψ, IsState N up ψ → c ≤ energy (potential e n) ψ)
include he

/-- For a symmetric density, all electrons and all pairs have the same Coulomb energy. -/
theorem integral_potential_mul_of_symmetric {M : ℕ} {P : (Fin (M + 2) → Space) → ℝ}
    (hP : Continuous P) (hs : HasCompactSupport P)
    (hπ : ∀ (π : Equiv.Perm (Fin (M + 2))) x, P (x ∘ π) = P x) :
    ∫ x, potential e n x * P x = (M + 2) * (M + 1) * (∫ x, 1 / ‖x 0 - x 1‖ * P x) / 2 -
      (M + 2) * (∫ x, backgroundPotential e n (x 0) * P x) + backgroundEnergy e n * ∫ x, P x := by
  have i₀ : Integrable P := hP.integrable_of_hasCompactSupport hs
  have i₁ (i) (_ : i ∈ univ) := integrable_backgroundPotential_mul n he i i₀
  --> i₁ : ∀ i ∈ univ, Integrable (fun x => backgroundPotential e n (x i) * P x) volume
  have i₂ (i j) (_ : j ∈ univ) := integrable_one_div_norm_sub_apply_mul i j hP hs
  --> i₂ : ∀ (i j : Fin (M + 2)), j ∈ univ → Integrable (fun x => 1 / ‖x i - x j‖ * P x) volume
  have i₃ (i) (_ : i ∈ univ) := integrable_finsetSum _ (i₂ i)
  --> i₃ : ∀ i ∈ univ, Integrable (fun a => ∑ i_1, 1 / ‖a i - a i_1‖ * P a) volume
  have i₄ := (integrable_finsetSum _ i₃).div_const 2
  -- Relabel each electron as the first, and its partner as the second.
  --> i₄ : Integrable (fun x => (∑ i, ∑ i_1, 1 / ‖x i - x i_1‖ * P x) / 2) volume
  have h₁ (i) : ∫ x, backgroundPotential e n (x i) * P x =
      ∫ x, backgroundPotential e n (x 0) * P x := by
    rw [← integral_relabel (.swap i 0)]
    --> ⊢ ∫ (x : Fin (M + 2) → Space), backgroundPotential e n ((x ∘ ⇑(Equiv.swap i 0)) i) * P (x ∘ ⇑(Equiv.swap i 0)) = …
    simp [hπ]
  have h₂ (j : Fin (M + 1)) : ∫ x, 1 / ‖x 0 - x j.succ‖ * P x = ∫ x, 1 / ‖x 0 - x 1‖ * P x := by
    rw [← integral_relabel (.swap j.succ 1)]
    --> ⊢ ∫ (x : Fin (M + 1 + 1) → Space), 1 / ‖(x ∘ ⇑(Equiv.swap j.succ 1)) 0 - (x ∘ ⇑(Equiv.swap j.succ 1)) j.succ‖ * P (x ∘ ⇑(Equiv.swap j.succ 1)) = …
    simp [hπ, Equiv.swap_apply_of_ne_of_ne j.succ_ne_zero.symm]
  have h₃ (i) : ∫ x, ∑ j, 1 / ‖x i - x j‖ * P x = ∫ x, ∑ j, 1 / ‖x 0 - x j‖ * P x := by
    rw [← integral_relabel (.swap i 0)]
    --> ⊢ ∫ (x : Fin (M + 2) → Space), ∑ j, 1 / ‖(x ∘ ⇑(Equiv.swap i 0)) i - (x ∘ ⇑(Equiv.swap i 0)) j‖ * P (x ∘ ⇑(Equiv.swap i 0)) = …
    congr with x
    --> x : Fin (M + 2) → Space  ⊢ … = ∑ j, 1 / ‖x 0 - x j‖ * P x
    exact Fintype.sum_equiv (.swap i 0) _ _ fun j => by simp [hπ]
  conv_lhs =>
    --> | ∫ (x : Fin (M + 2) → Space), potential e n x * P x
    simp only [potential_eq_half_sum, add_mul, sub_mul, div_mul_eq_mul_div _ (2 : ℝ), sum_mul]
  --> ⊢ ∫ (x : Fin (M + 2) → Space), (∑ x_1, ∑ i, 1 / ‖x x_1 - x i‖ * P x) / 2 - ∑ i, backgroundPotential e n (x i) * P x + backgroundEnergy e n * P x = …
  rw [integral_add (i₄.sub' (integrable_finsetSum _ i₁)) (i₀.const_mul _),
    integral_sub i₄ (integrable_finsetSum _ i₁), integral_div, integral_finsetSum _ i₃,
    integral_finsetSum _ i₁, integral_const_mul, Fintype.sum_congr _ _ h₁, Fintype.sum_congr _ _ h₃,
    sum_const, integral_finsetSum _ (i₂ 0), Fin.sum_univ_succ, Fintype.sum_congr _ _ h₂]
  --> ⊢ (#univ • ((∫ (a : Fin (M + 2) → Space), 1 / ‖a 0 - a 0‖ * P a) + ∑ a, …) / 2 - ∑ a, …) + backgroundEnergy e n * ∫ (a : Fin (M + 2) → Space), P a = (((↑M + 2) * (↑M + 1) * ∫ (x : Fin (M + 2) → Space), 1 / ‖x 0 - x 1‖ * P x) / 2 - (↑M + 2) * ∫ (x : Fin (M + 2) → Space), backgroundPotential e n (x 0) * P x) + …
  simp [mul_assoc]

include hc

/-- The variational principle without normalisation. -/
theorem integral_excessEnergyDensity_nonneg_real {ψ : (Fin N → Space) → ℝ}
    (hψ : ContDiff ℝ (⊤ : ℕ∞) ψ) (hs : HasCompactSupport ψ)
    (ha : ∀ i j : Fin N, i ≠ j → (i.val < up ↔ j.val < up) → ∀ x, ψ (x ∘ Equiv.swap i j) = -ψ x) :
    Integrable (excessEnergyDensity e n c ψ) ∧ 0 ≤ ∫ x, excessEnergyDensity e n c ψ x := by
  obtain ⟨hT, hV, hP⟩ := integrable_energy_terms he n hψ hs
  --> hT : ∀ (i : Fin N), Integrable (fun x => 1 / 2 * ∑ k, ‖(fderiv ℝ ψ x) (Pi.single i (EuclideanSpace.single k 1))‖ ^ 2) volume
  --> hV : Integrable (fun x => potential e n x * ‖ψ x‖ ^ 2) volume
  --> hP : Integrable (fun x => ‖ψ x‖ ^ 2) volume
  replace hT := integrable_finsetSum univ fun i _ => hT i
  --> hT : Integrable (fun a => ∑ i, 1 / 2 * ∑ k, ‖(fderiv ℝ ψ a) (Pi.single i (EuclideanSpace.single k 1))‖ ^ 2) volume
  refine ⟨(hT.add hV).sub (hP.const_mul c), ?_⟩
  --> ⊢ 0 ≤ ∫ (x : Fin N → Space), excessEnergyDensity e n c ψ x
  unfold excessEnergyDensity
  --> ⊢ 0 ≤ ∫ (x : Fin N → Space), ∑ i, 1 / 2 * ∑ k, ‖(fderiv ℝ ψ x) (Pi.single i (EuclideanSpace.single k 1))‖ ^ 2 + potential e n x * ‖ψ x‖ ^ 2 - c * ‖ψ x‖ ^ 2
  rcases eq_or_ne ψ 0 with rfl | h0
  --> hψ : ContDiff ℝ (↑⊤) 0;  hs : HasCompactSupport 0
  --> ha : ∀ (i j : Fin N), i ≠ j → (↑i < up ↔ ↑j < up) → ∀ (x : Fin N → Space), 0 (x ∘ ⇑(Equiv.swap i j)) = -0 x
  --> hV : Integrable (fun x => potential e n x * ‖0 x‖ ^ 2) volume
  --> hP : Integrable (fun x => ‖0 x‖ ^ 2) volume
  --> hT : Integrable (fun a => ∑ i, 1 / 2 * ∑ k, ‖(fderiv ℝ 0 a) (Pi.single i (EuclideanSpace.single k 1))‖ ^ 2) volume
  --> ⊢ 0 ≤ ∫ (x : Fin N → Space), ∑ i, 1 / 2 * ∑ k, ‖(fderiv ℝ 0 x) …‖ ^ 2 + potential e n x * ‖0 x‖ ^ 2 - c * ‖0 x‖ ^ 2
  · simp
  --> h0 : ψ ≠ 0
  obtain ⟨x₀, hx₀⟩ := Function.ne_iff.1 h0
  --> x₀ : Fin N → Space;  hx₀ : ψ x₀ ≠ 0 x₀
  rw [integral_sub (hT.fun_add hV) (hP.const_mul c), integral_add hT hV]
  --> ⊢ 0 ≤ ∫ (a : Fin N → Space), ∑ i, 1 / 2 * ∑ k, ‖(fderiv ℝ ψ a) …‖ ^ 2 ∂volume + ∫ (a : Fin N → Space), potential e n a * ‖ψ a‖ ^ 2 ∂volume - ∫ (a : Fin N → Space), c * ‖ψ a‖ ^ 2 ∂volume
  simp only [Real.norm_eq_abs, sq_abs, ← mul_sum, integral_const_mul] at hP ⊢
  -- A continuous function that isn't zero can be normalised.
  --> hP : Integrable (fun x => ψ x ^ 2) volume
  --> ⊢ 0 ≤ 1 / 2 * ∫ (a : Fin N → Space), ∑ i, ∑ x, (fderiv ℝ ψ a) (Pi.single i (EuclideanSpace.single x 1)) ^ 2 ∂volume + ∫ (a : Fin N → Space), potential e n a * ψ a ^ 2 ∂volume - c * ∫ (a : Fin N → Space), ψ a ^ 2 ∂volume
  have hZ : 0 < ∫ x, ψ x ^ 2 := integral_pos_of_integrable_nonneg_nonzero (hψ.continuous.pow 2) hP
    (fun _ => sq_nonneg _) (pow_ne_zero 2 hx₀)
  obtain ⟨a, ha2⟩ : ∃ a : ℝ, a ^ 2 = (∫ x, ψ x ^ 2)⁻¹ := ⟨_, Real.sq_sqrt (by positivity)⟩
  have h := hc (a • ψ) ⟨hψ.const_smul a, hs.mul_left, fun i j h h' x => by simp [ha i j h h'],
    by simp [mul_pow, integral_const_mul, ha2, hZ.ne']⟩
  --> h : c ≤ energy (potential e n) (a • ψ)
  simp only [energy, kinetic, fderiv_const_smul_field, Pi.smul_apply, smul_apply, smul_eq_mul,
    mul_pow, ← mul_sum, mul_left_comm _ (a ^ 2), integral_const_mul, ← mul_add] at h
  --> h : c ≤ a ^ 2 * ((1 / 2 * ∫ (a : Fin N → Space), ∑ i, ∑ i_1, (fderiv ℝ ψ a) (Pi.single i (EuclideanSpace.single i_1 1)) ^ 2) + ∫ (a : Fin N → Space), potential e n a * ψ a ^ 2)
  rw [ha2, le_inv_mul_iff₀ hZ] at h
  --> h : (∫ (x : Fin N → Space), ψ x ^ 2) * c ≤ … + …
  linarith

/-- The variational principle for complex functions. -/
theorem integral_excessEnergyDensity_nonneg {ψ : (Fin N → Space) → ℂ}
    (hψ : ContDiff ℝ (⊤ : ℕ∞) ψ) (hs : HasCompactSupport ψ)
    (ha : ∀ i j : Fin N, i ≠ j → (i.val < up ↔ j.val < up) → ∀ x, ψ (x ∘ Equiv.swap i j) = -ψ x) :
    0 ≤ ∫ x, excessEnergyDensity e n c ψ x := by
  have h (L : ℂ →L[ℝ] ℝ) := integral_excessEnergyDensity_nonneg_real he hc (L.contDiff.comp hψ)
    (hs.comp_left L.map_zero) fun i j h h' x => by simp [ha i j h h']
  --> h : ∀ (L : ℂ →L[ℝ] ℝ), Integrable (excessEnergyDensity e n c (⇑L ∘ ψ)) volume ∧ 0 ≤ ∫ (x : Fin N → Space), excessEnergyDensity e n c (⇑L ∘ ψ) x
  refine (add_nonneg (h Complex.reCLM).2 (h Complex.imCLM).2).trans_eq ?_
  --> ⊢ (∫ (x : Fin N → Space), excessEnergyDensity e n c (⇑Complex.reCLM ∘ ψ) x) + ∫ (x : Fin N → Space), excessEnergyDensity e n c (⇑Complex.imCLM ∘ ψ) x = …
  rw [← integral_add (h _).1 (h _).1]
  --> ⊢ ∫ (a : Fin N → Space), excessEnergyDensity e n c (⇑Complex.reCLM ∘ ψ) a + excessEnergyDensity e n c (⇑Complex.imCLM ∘ ψ) a = …
  congr with x
  --> x : Fin N → Space
  --> ⊢ excessEnergyDensity e n c (⇑Complex.reCLM ∘ ψ) x + excessEnergyDensity e n c (⇑Complex.imCLM ∘ ψ) x = excessEnergyDensity e n c ψ x
  have hd (L : ℂ →L[ℝ] ℝ) : fderiv ℝ (L ∘ ψ) x = L ∘L fderiv ℝ ψ x :=
    (L.hasFDerivAt.comp x (hψ.differentiable (by simp) x).hasFDerivAt).fderiv
  simp only [excessEnergyDensity, hd, Complex.sq_norm, Complex.normSq_apply, ← sq, ← mul_sum,
    sum_add_distrib, Real.norm_eq_abs, sq_abs, ContinuousLinearMap.comp_apply, Function.comp_apply,
    Complex.reCLM_apply, Complex.imCLM_apply]
  ring

variable {Ψ : (Fin N → Electron) → ℂ} (hΨ : IsFermionic up Ψ)
  (hs : ∀ σ, HasCompactSupport fun x => Ψ (withSpin σ x))
include hΨ hs

/-- The variational principle for each component of a wave function with spin. -/
theorem IsFermionic.integral_excessEnergyDensity_nonneg (σ : Fin N → Bool) :
    0 ≤ ∫ x, excessEnergyDensity e n c (fun x => Ψ (withSpin σ x)) x := by
  rcases ne_or_eq #{i | σ i} up with hσ | hσ
  --> hσ : #{i | σ i = true} ≠ up
  · simp [excessEnergyDensity, fun x => hΨ.spin (withSpin σ x) hσ]
  -- Relabel the electrons so that those with spin up come first.
  --> hσ : #{i | σ i = true} = up
  obtain ⟨π, hπ⟩ : ∃ π : Equiv.Perm (Fin N), ∀ i, σ (π i) ↔ i.val < up := by
    have hup : up ≤ N := hσ ▸ card_finset_fin_le _
    have f : {i : Fin N // i.val < up} ≃ {i // σ i} := Fintype.equivOfCardEq <| by
      --> ⊢ Fintype.card { i // ↑i < up } = Fintype.card { i // σ i = true }
      rw [Fintype.card_fin_lt_of_le hup, Fintype.card_subtype, hσ]
    exact ⟨f.extendSubtype,
      fun i => ⟨not_imp_not.1 (f.extendSubtype_not_mem i), f.extendSubtype_mem i⟩⟩
  refine (Jellium.integral_excessEnergyDensity_nonneg he hc (hΨ.smooth (σ ∘ π)) (hs _)
    fun i j hij h x => ?_).trans_eq ?_
  --> i j : Fin N;  hij : i ≠ j;  h : ↑i < up ↔ ↑j < up;  x : Fin N → Space
  --> ⊢ Ψ (withSpin (σ ∘ ⇑π) (x ∘ ⇑(Equiv.swap i j))) = -Ψ (withSpin (σ ∘ ⇑π) x)
  · have : withSpin (σ ∘ π) (x ∘ Equiv.swap i j) = withSpin (σ ∘ π) x ∘ Equiv.swap i j :=
      funext fun k => Prod.ext rfl (Equiv.apply_swap_eq_self (v := σ ∘ π)
        (Bool.eq_iff_iff.2 (by simpa only [← hπ, Function.comp] using h)) k).symm
    simp [this, hΨ.antisymm, hij]
  --> ⊢ ∫ (x : Fin N → Space), excessEnergyDensity e n c (fun x => Ψ (withSpin (σ ∘ ⇑π) x)) x = …
  · rw [← integral_relabel π]
    --> ⊢ ∫ (x : Fin N → Space), excessEnergyDensity e n c (fun x => Ψ (withSpin (σ ∘ ⇑π) x)) (x ∘ ⇑π) = …
    congr with x
    --> x : Fin N → Space
    --> ⊢ excessEnergyDensity e n c (fun x => Ψ (withSpin (σ ∘ ⇑π) x)) (x ∘ ⇑π) = excessEnergyDensity e n c (fun x => Ψ (withSpin σ x)) x
    simp only [excessEnergyDensity, ← hΨ.kineticDensity_withSpin, potential_relabel,
      show withSpin (σ ∘ π) (x ∘ π) = withSpin σ x ∘ π from rfl, hΨ.norm_comp_perm,
      hΨ.kineticDensity_comp_perm]
    --> ⊢ ∑ x_1, kineticDensity Ψ (π x_1) (withSpin σ x) + potential e n x * ‖Ψ (withSpin σ x)‖ ^ 2 - c * ‖Ψ (withSpin σ x)‖ ^ 2 = ∑ x_1, kineticDensity Ψ x_1 (withSpin σ x) + potential e n x * ‖Ψ (withSpin σ x)‖ ^ 2 - c * ‖Ψ (withSpin σ x)‖ ^ 2
    rw [Equiv.sum_comp π (kineticDensity Ψ · _)]

/-- **The variational principle** for complex wave functions with spin. -/
theorem IsFermionic.variational (i : Fin N) :
    c * ∫ x, spinSum (‖Ψ ·‖ ^ 2) x ≤
      N * (∫ x, spinSum (kineticDensity Ψ i) x) + ∫ x, potential e n x * spinSum (‖Ψ ·‖ ^ 2) x := by
  choose hT hV hP using fun σ => integrable_energy_terms he n (hΨ.smooth σ) (hs σ)
  --> hT : ∀ (σ : Fin N → Bool) (i : Fin N), Integrable (fun x => 1 / 2 * ∑ k, ‖(fderiv ℝ (fun x => Ψ (withSpin σ x)) x) (Pi.single i (EuclideanSpace.single k 1))‖ ^ 2) volume
  --> hV : ∀ (σ : Fin N → Bool), Integrable (fun x => potential e n x * ‖Ψ (withSpin σ x)‖ ^ 2) volume
  --> hP : ∀ (σ : Fin N → Bool), Integrable (fun x => ‖Ψ (withSpin σ x)‖ ^ 2) volume
  simp only [← hΨ.kineticDensity_withSpin] at hT
  -- All electrons have the same kinetic energy.
  --> hT : ∀ (σ : Fin N → Bool) (i : Fin N), Integrable (fun x => kineticDensity Ψ i (withSpin σ x)) volume
  have hi : N * ∫ x, spinSum (kineticDensity Ψ i) x = ∑ j, ∫ x, spinSum (kineticDensity Ψ j) x := by
    rw [← nsmul_eq_mul, ← Fin.sum_const]
    --> ⊢ ∑ _i, ∫ (x : Fin N → Space), spinSum (kineticDensity Ψ i) x = ∑ j, ∫ (x : Fin N → Space), spinSum (kineticDensity Ψ j) x
    refine sum_congr rfl fun j _ => ?_
    --> j : Fin N;  x✝ : j ∈ univ
    --> ⊢ ∫ (x : Fin N → Space), spinSum (kineticDensity Ψ i) x = ∫ (x : Fin N → Space), spinSum (kineticDensity Ψ j) x
    rw [← integral_relabel (.swap i j)]
    --> ⊢ ∫ (x : Fin N → Space), spinSum (kineticDensity Ψ i) (x ∘ ⇑(Equiv.swap i j)) = …
    simp only [spinSum_comp_perm, hΨ.kineticDensity_comp_perm, Equiv.swap_apply_left]
  rw [hi]
  --> ⊢ … ≤ (∑ j, ∫ (x : Fin N → Space), spinSum (kineticDensity Ψ j) x) + …
  simp only [spinSum, mul_sum, integral_finsetSum _ fun σ _ => hT σ _,
    integral_finsetSum _ fun σ _ => hV σ, integral_finsetSum _ fun σ _ => hP σ]
  --> ⊢ ∑ i, c * ∫ (a : Fin N → Space), ‖Ψ (withSpin i a)‖ ^ 2 ≤ ∑ j, ∑ i, ∫ (a : Fin N → Space), kineticDensity Ψ j (withSpin i a) ∂volume + ∑ i, ∫ (a : Fin N → Space), potential e n a * ‖Ψ (withSpin i a)‖ ^ 2
  rw [sum_comm, ← sum_add_distrib]
  -- The inequality holds for each assignment of the spins.
  --> ⊢ … ≤ ∑ x, (∑ x_1, ∫ (a : Fin N → Space), kineticDensity Ψ x_1 (withSpin x a) ∂volume + ∫ (a : Fin N → Space), potential e n a * ‖Ψ (withSpin x a)‖ ^ 2)
  refine sum_le_sum fun σ _ => ?_
  --> σ : Fin N → Bool;  x✝ : σ ∈ univ
  --> ⊢ c * ∫ (a : Fin N → Space), ‖Ψ (withSpin σ a)‖ ^ 2 ≤ ∑ x, ∫ (a : Fin N → Space), kineticDensity Ψ x (withSpin σ a) ∂volume + ∫ (a : Fin N → Space), potential e n a * ‖Ψ (withSpin σ a)‖ ^ 2
  have h := hΨ.integral_excessEnergyDensity_nonneg he hc hs σ
  --> h : 0 ≤ ∫ (x : Fin N → Space), excessEnergyDensity e n c (fun x => Ψ (withSpin σ x)) x
  have hT' := integrable_finsetSum univ fun i _ => hT σ i
  --> hT' : Integrable (fun a => ∑ i, kineticDensity Ψ i (withSpin σ a)) volume
  simp only [excessEnergyDensity, ← hΨ.kineticDensity_withSpin] at h
  --> h : 0 ≤ ∫ (x : Fin N → Space), ∑ x_1, kineticDensity Ψ x_1 (withSpin σ x) + potential e n x * ‖Ψ (withSpin σ x)‖ ^ 2 - c * ‖Ψ (withSpin σ x)‖ ^ 2
  rwa [integral_sub (hT'.fun_add (hV σ)) ((hP σ).const_mul c), integral_add hT' (hV σ),
    integral_finsetSum _ fun i _ => hT σ i, integral_const_mul, sub_nonneg] at h

end Jellium

end Jellium.Upper.Variational

section Jellium.Upper.Tiling

/-!
# Upper bounds from periodic states

A periodic state is made into a state of the finite system by multiplying it, for each electron, by
a window `χ` whose square is a tiling weight. Integrating out an electron then gives just what it
gives on the torus, so the state stays normalised, and its pair density is the periodic one times
`χ(x)² χ(y)²`. No Ewald sum appears: the hole interacts through the plain `1 / r`.

With edges of thickness `δ = 1 / √n`, the window costs a kinetic energy of order `n² / δ` and a
Hartree energy of order at most `(δ n²) ^ (5 / 3)`. Both are `1 / √n` per electron.

## Main results

* `IsPeriodicMixture.variational_window`: the bound for any window.
* `exists_finite_size_bound`: the bound at size `n`, with an error that is uniform in the state.
* `not_isLowerBound_of_periodic`: the thermodynamic limit.
-/

open MeasureTheory Filter Topology
open Matrix (vecCons)
open scoped Shortcuts

namespace Jellium

variable {e : Fin 3 → Space} {n N M up : ℕ} {χ w h : Space → ℝ} {ε : ℝ}

/-- The wave function `Ψ` seen through the window `χ`. -/
noncomputable def windowed (χ : Space → ℝ) (Ψ : (Fin N → Electron) → ℂ) (z : Fin N → Electron) :
    ℂ :=
  (∏ i, χ (z i).1) • Ψ z

theorem IsFermionic.windowed {Ψ : (Fin N → Electron) → ℂ} (hΨ : IsFermionic up Ψ)
    (hχ : ContDiff ℝ (⊤ : ℕ∞) χ) : IsFermionic up (windowed χ Ψ) := by
  unfold Jellium.windowed
  --> ⊢ IsFermionic up fun z => (∏ i, χ (z i).1) • Ψ z
  simp only [Complex.real_smul]
  --> ⊢ IsFermionic up fun z => ↑(∏ i, χ (z i).1) * Ψ z
  have : ContDiff ℝ (⊤ : ℕ∞) fun x : Fin N → Space => ∏ i, χ (x i) := by fun_prop
  exact hΨ.mul (Complex.ofRealCLM.contDiff.fun_comp this)
    fun π x => congrArg _ (Equiv.prod_comp π (χ ∘ x))

theorem spinSum_windowed (Ψ : (Fin N → Electron) → ℂ) (x : Fin N → Space) :
    spinSum (‖windowed χ Ψ ·‖ ^ 2) x = (∏ i, χ (x i) ^ 2) * spinSum (‖Ψ ·‖ ^ 2) x := by
  simp only [spinSum, windowed, norm_smul, mul_pow, Real.norm_eq_abs, sq_abs, Finset.mul_sum,
    Finset.prod_pow, withSpin]

/-- The product rule, with the cross term shared unevenly, so that `f` pays only the factor `1 +
ε`. -/
theorem gradientSq_smul_le {f : Space → ℂ} {r : Space} (hχ : DifferentiableAt ℝ χ r)
    (hf : DifferentiableAt ℝ f r) (hε : 0 < ε) (c : ℝ) :
    gradientSq (fun r => (χ r * c) • f r) r ≤
      (1 + ε) * (χ r * c) ^ 2 * gradientSq f r + (1 + ε⁻¹) * (c * ‖f r‖) ^ 2 * gradientSq χ r := by
  have key (a b : ℂ) : ‖a + b‖ ^ 2 ≤ (1 + ε) * ‖a‖ ^ 2 + (1 + ε⁻¹) * ‖b‖ ^ 2 := by
    grw [norm_add_le]
    --> ⊢ (‖a‖ + ‖b‖) ^ 2 ≤ (1 + ε) * ‖a‖ ^ 2 + (1 + ε⁻¹) * ‖b‖ ^ 2
    linarith [two_mul_le_add_mul_sq (a := ‖a‖) (b := ‖b‖) hε]
  simp only [gradientSq, Finset.mul_sum, ← Finset.sum_add_distrib,
    fderiv_fun_smul (hχ.mul_const c) hf, fderiv_mul_const hχ]
  --> ⊢ ∑ x, ‖((χ r * c) • fderiv ℝ f r + (c • fderiv ℝ χ r).smulRight (f r)) (EuclideanSpace.single x 1)‖ ^ 2 ≤ ∑ x, ((1 + ε) * (χ r * c) ^ 2 * ‖(fderiv ℝ f r) (EuclideanSpace.single x 1)‖ ^ 2 + (1 + ε⁻¹) * (c * ‖f r‖) ^ 2 * ‖(fderiv ℝ χ r) (EuclideanSpace.single x 1)‖ ^ 2)
  refine Finset.sum_le_sum fun k _ => (key _ _).trans_eq ?_
  --> k : Fin 3;  x✝ : k ∈ Finset.univ
  --> ⊢ (1 + ε) * ‖↑((χ r * c) • fderiv ℝ f r) (EuclideanSpace.single k 1)‖ ^ 2 + (1 + ε⁻¹) * ‖↑((c • fderiv ℝ χ r).smulRight (f r)) (EuclideanSpace.single k 1)‖ ^ 2 = (1 + ε) * (χ r * c) ^ 2 * ‖(fderiv ℝ f r) (EuclideanSpace.single k 1)‖ ^ 2 + (1 + ε⁻¹) * (c * ‖f r‖) ^ 2 * ‖(fderiv ℝ χ r) (EuclideanSpace.single k 1)‖ ^ 2
  simp only [ContinuousLinearMap.coe_coe, smul_apply, ContinuousLinearMap.smulRight_apply,
    norm_smul, mul_pow, Real.norm_eq_abs, sq_abs]
  --> ⊢ (1 + ε) * (χ r ^ 2 * c ^ 2 * …) + (1 + ε⁻¹) * (c ^ 2 * … ^ 2 * ‖f r‖ ^ 2) = (1 + ε) * (χ r ^ 2 * c ^ 2) * ‖(fderiv ℝ f r) (EuclideanSpace.single k 1)‖ ^ 2 + (1 + ε⁻¹) * (c ^ 2 * ‖f r‖ ^ 2) * (fderiv ℝ χ r) (EuclideanSpace.single k 1) ^ 2
  ring

/-- A window costs a fraction `ε` of the kinetic energy, plus a term where the window varies. -/
theorem IsFermionic.kineticDensity_windowed_le {Ψ : (Fin (N + 1) → Electron) → ℂ}
    (hΨ : IsFermionic up Ψ) (hχ : Differentiable ℝ χ) (hε : 0 < ε) (x : Fin (N + 1) → Space) :
    spinSum (kineticDensity (Jellium.windowed χ Ψ) 0) x ≤
      (1 + ε) * ((∏ i, χ (x i) ^ 2) * spinSum (kineticDensity Ψ 0) x) +
        (1 + ε⁻¹) / 2 *
          (gradientSq χ (x 0) * (∏ i : Fin N, χ (x i.succ) ^ 2) * spinSum (‖Ψ ·‖ ^ 2) x) := by
  simp only [spinSum, Finset.mul_sum, ← Finset.sum_add_distrib]
  --> ⊢ ∑ σ, kineticDensity (Jellium.windowed χ Ψ) 0 (withSpin σ x) ≤ ∑ x_1, ((1 + ε) * ((∏ i, χ (x i) ^ 2) * kineticDensity Ψ 0 (withSpin x_1 x)) + (1 + ε⁻¹) / 2 * (… * ‖Ψ (withSpin x_1 x)‖ ^ 2))
  refine Finset.sum_le_sum fun σ _ => ?_
  --> σ : Fin (N + 1) → Bool;  x✝ : σ ∈ Finset.univ
  --> ⊢ … ≤ (1 + ε) * ((∏ i, χ (x i) ^ 2) * kineticDensity Ψ 0 (withSpin σ x)) + (1 + ε⁻¹) / 2 * (… * ‖Ψ (withSpin σ x)‖ ^ 2)
  have h := gradientSq_smul_le (hχ _) (hΨ.hasFDerivAt_update σ x 0).differentiableAt hε
    (∏ i : Fin N, χ (x i.succ))
  --> h : gradientSq (fun r => (χ r * ∏ i, χ (x i.succ)) • Ψ (Function.update (withSpin σ x) 0 (r, σ 0))) (x 0) ≤ (1 + ε) * (χ (x 0) * ∏ i, χ (x i.succ)) ^ 2 * gradientSq (fun r => Ψ (Function.update (withSpin σ x) 0 (r, σ 0))) (x 0) + (1 + ε⁻¹) * ((∏ i, χ (x i.succ)) * ‖Ψ (Function.update (withSpin σ x) 0 (x 0, σ 0))‖) ^ 2 * gradientSq χ (x 0)
  rw [show (x 0, σ 0) = withSpin σ x 0 from rfl, Function.update_eq_self] at h
  --> h : … ≤ … + (1 + ε⁻¹) * ((∏ i, χ (x i.succ)) * ‖Ψ (withSpin σ x)‖) ^ 2 * gradientSq χ (x 0)
  simp only [kineticDensity, Jellium.windowed, Fin.prod_univ_succ, Function.update_self,
    Function.update_of_ne (Fin.succ_ne_zero _), withSpin, Finset.prod_pow]
  --> ⊢ 1 / 2 * gradientSq (fun r => (χ r * ∏ x_1, χ (x x_1.succ)) • Ψ (Function.update (withSpin σ x) 0 (r, σ 0))) (x 0) ≤ (1 + ε) * ((χ (x 0) * ∏ x_1, χ (x x_1.succ)) ^ 2 * (1 / 2 * gradientSq (fun r => Ψ (Function.update (withSpin σ x) 0 (r, σ 0))) (x 0))) + (1 + ε⁻¹) / 2 * (gradientSq χ (x 0) * (∏ x_1, χ (x x_1.succ)) ^ 2 * ‖Ψ (withSpin σ x)‖ ^ 2)
  linarith

theorem locallyIntegrable_div_norm (hh : Continuous h) : LocallyIntegrable fun r => h r / ‖r‖ := by
  simpa only [mul_one_div] using locallyIntegrable_one_div_norm.continuous_mul hh

variable (he : 0 < cellVolume e)
include he

namespace IsPeriodicMixture

variable {A : Type} [MeasurableSpace A] {μ : Measure A} {Ψ : A → (Fin (M + 2) → Electron) → ℂ}
  (hΨ : IsPeriodicMixture e n up μ Ψ h)
include hΨ

/-! ### The energy in a window -/

/-- With the other electrons weighted by `w`, the first is distributed uniformly. -/
theorem integral_one_body (hw : IsTilingWeight e n w) (a : Space → ℝ)
    (hi : Integrable fun x => a (x 0) * (∏ i : Fin (M + 1), w (x i.succ)) * mixedDensity μ Ψ x) :
    ∫ x, a (x 0) * (∏ i : Fin (M + 1), w (x i.succ)) * mixedDensity μ Ψ x =
      (∫ r, a r) / (n ^ 3 * cellVolume e) := by
  have := hΨ.continuous_density
  --> this : Continuous (mixedDensity μ Ψ)
  rw [volume_pi, integral_eq_integral_vecCons hi, ← integral_div]
  --> ⊢ (∫ (x : Space), ∫ (z : Fin (M + 1) → Space), (a (vecCons x z 0) * ∏ i, w (vecCons x z i.succ)) * mixedDensity μ Ψ (vecCons x z) ∂Measure.pi fun x => volume) = ∫ (a_1 : Space), a a_1 / (↑n ^ 3 * cellVolume e)
  congr with r
  --> r : Space
  --> ⊢ (∫ (z : Fin (M + 1) → Space), (a (vecCons r z 0) * ∏ i, w (vecCons r z i.succ)) * mixedDensity μ Ψ (vecCons r z) ∂Measure.pi fun x => volume) = a r / (↑n ^ 3 * cellVolume e)
  simp only [Matrix.cons_val_zero, Matrix.cons_val_succ, mul_assoc, integral_const_mul]
  --> ⊢ (a r * ∫ (a : Fin (M + 1) → Space), (∏ x, w (a x)) * mixedDensity μ Ψ (vecCons r a) ∂Measure.pi fun x => volume) = a r / (↑n ^ 3 * cellVolume e)
  rw [hw.integral_prod_mul he (by fun_prop) (hΨ.periodic_density.tail r),
    hΨ.integral_density_vecCons he, div_eq_mul_inv]

/-- The repulsion of two electrons, when all are weighted by `w`. -/
theorem integral_two_body (hw : IsTilingWeight e n w) :
    ∫ x, 1 / ‖x 0 - x 1‖ * ((∏ i, w (x i)) * mixedDensity μ Ψ x) =
      ((∫ r, 1 / ‖r‖ * autocorrelation w r) / cellVolume e +
        ∫ r, h r / ‖r‖ * autocorrelation w r) / (M + 1) := by
  have := hΨ.continuous_density
  --> this : Continuous (mixedDensity μ Ψ)
  have := hw.continuous
  --> this : Continuous w
  have hh := hΨ.continuous_hole he
  --> hh : Continuous h
  let g (r : Space) := 1 / cellVolume e * (1 / cellVolume e + h r) / ((M + 2) * (M + 1))
  -- Integrate out all other electrons, and then the position of the pair at a fixed separation.
  calc _ = ∫ x, ∫ y, g (x - y) / ‖x - y‖ * (w x * w y) := by
        refine (integral_eq_integral_vecCons₂ (integrable_one_div_norm_sub_apply_mul 0 1
          (by fun_prop)
          (hasCompactSupport_prod_apply fun _ => hw.hasCompactSupport).mul_right)).trans ?_
        --> ⊢ (∫ (x : Space) (y : Space), ∫ (z : Fin M → Space), 1 / ‖vecCons x (vecCons y z) 0 - vecCons x (vecCons y z) 1‖ * ((fun x => ∏ i, w (x i)) * mixedDensity μ Ψ) (vecCons x (vecCons y z)) ∂Measure.pi fun x => volume) = …
        congr with x
        --> x : Space  ⊢ (∫ (y : Space), …) = ∫ (y : Space), g (x - y) / ‖x - y‖ * (w x * w y)
        congr with y
        --> y : Space
        --> ⊢ (∫ (z : Fin M → Space), … ∂Measure.pi fun x => volume) = g (x - y) / ‖x - y‖ * (w x * w y)
        simp only [Pi.mul_apply, Fin.prod_univ_succ, Matrix.cons_val_zero, Matrix.cons_val_one,
          Matrix.cons_val_succ, mul_assoc, integral_const_mul]
        --> ⊢ 1 / ‖x - y‖ * (w x * (w y * ∫ (a : Fin M → Space), (∏ x, w (a x)) * mixedDensity μ Ψ (vecCons x (vecCons y a)) ∂Measure.pi fun x => volume)) = g (x - y) / ‖x - y‖ * (w x * w y)
        rw [hw.integral_prod_mul he (by fun_prop) ((hΨ.periodic_density.tail x).tail y),
          hΨ.integral_density_vecCons₂]
        --> ⊢ 1 / ‖x - y‖ * (w x * (w y * (1 / cellVolume e * (1 / cellVolume e + h (x - y)) / ((↑M + 2) * (↑M + 1))))) = g (x - y) / ‖x - y‖ * (w x * w y)
        ring
    _ = _ := by
      rw [hw.integral_integral_comp_sub he (locallyIntegrable_div_norm (h := g) (by fun_prop)),
        ← integral_div, ← integral_add
          ((hw.integrable_mul_autocorrelation locallyIntegrable_one_div_norm).div_const _)
          (hw.integrable_mul_autocorrelation (locallyIntegrable_div_norm hh)),
        ← integral_div, ← integral_mul_const, ← hΨ.cast_card]
      --> ⊢ ∫ (a : Space), g a / ‖a‖ * autocorrelation w a * ((↑M + 2) * cellVolume e) = ∫ (a : Space), (1 / ‖a‖ * autocorrelation w a / cellVolume e + h a / ‖a‖ * autocorrelation w a) / (↑M + 1)
      congr with r
      --> r : Space
      --> ⊢ g r / ‖r‖ * autocorrelation w r * ((↑M + 2) * cellVolume e) = (1 / ‖r‖ * autocorrelation w r / cellVolume e + h r / ‖r‖ * autocorrelation w r) / (↑M + 1)
      simp only [g, field]

/-- The Coulomb energy is that of the displaced charge plus that of each electron with its hole. -/
theorem integral_potential (hw : IsTilingWeight e n w) :
    ∫ x, potential e n x * ((∏ i, w (x i)) * mixedDensity μ Ψ x) =
      hartreePairing (w - (region e n).indicator 1) (w - (region e n).indicator 1) /
          (2 * cellVolume e ^ 2) +
        n ^ 3 / 2 * ∫ r, h r / ‖r‖ * autocorrelation w r := by
  have := hΨ.continuous_density
  --> this : Continuous (mixedDensity μ Ψ)
  have := hw.continuous
  --> this : Continuous w
  have h₁ := hΨ.integral_one_body he hw fun r => backgroundPotential e n r * w r
  --> h₁ : Integrable (fun x => (backgroundPotential e n (x 0) * w (x 0) * ∏ i, w (x i.succ)) * mixedDensity μ Ψ x) volume → ∫ (x : Fin (M + 2) → Space), (backgroundPotential e n (x 0) * w (x 0) * ∏ i, w (x i.succ)) * mixedDensity μ Ψ x = (∫ (r : Space), backgroundPotential e n r * w r) / (↑n ^ 3 * cellVolume e)
  simp only [mul_assoc (backgroundPotential e n _),
    ← fun x : Fin (M + 2) → Space => Fin.prod_univ_succ fun i => w (x i)] at h₁
  --> h₁ : Integrable (fun x => backgroundPotential e n (x 0) * ((∏ i, w (x i)) * mixedDensity μ Ψ x)) volume → ∫ (x : Fin (M + 2) → Space), backgroundPotential e n (x 0) * ((∏ i, w (x i)) * mixedDensity μ Ψ x) = …
  rw [integral_potential_mul_of_symmetric he (by fun_prop), hΨ.integral_two_body he hw,
    h₁ (integrable_backgroundPotential_mul n he 0 (integrable_prod_apply_mul
      (fun _ => hw.continuous) (fun _ => hw.hasCompactSupport) hΨ.continuous_density)),
    volume_pi, hw.integral_prod_mul he hΨ.continuous_density hΨ.periodic_density,
    hΨ.integral_density, hw.hartreePairing_sub_indicator he, ← hΨ.cast_card]
  · field
  --> ⊢ HasCompactSupport fun x => (∏ i, w (x i)) * mixedDensity μ Ψ x
  · exact (hasCompactSupport_prod_apply fun _ => hw.hasCompactSupport).mul_right
  --> ⊢ ∀ (π : Equiv.Perm (Fin (M + 2))) (x : Fin (M + 2) → Space), (∏ i, w ((x ∘ ⇑π) i)) * mixedDensity μ Ψ (x ∘ ⇑π) = (∏ i, w (x i)) * mixedDensity μ Ψ x
  · intro π x
    --> π : Equiv.Perm (Fin (M + 2));  x : Fin (M + 2) → Space
    simp only [mixedDensity, spinSum_comp_perm, (hΨ.fermionic _).norm_comp_perm]
    --> ⊢ (∏ i, w ((x ∘ ⇑π) i)) * ∫ (a : A), spinSum (fun x => ‖Ψ a x‖ ^ 2) x ∂μ = (∏ i, w (x i)) * ∫ (a : A), spinSum (fun x => ‖Ψ a x‖ ^ 2) x ∂μ
    exact congrArg (· * _) (Equiv.prod_comp π (w ∘ x))

variable (hχ : ContDiff ℝ (⊤ : ℕ∞) χ) (hw : IsTilingWeight e n (χ · ^ 2)) (hε : 0 < ε)
include hχ hw hε

/-- The kinetic energy per electron of the windowed mixture. -/
theorem exists_kineticDensity_windowed_le :
    ∃ T, Integrable T μ ∧ (∀ a, ∫ x, spinSum (kineticDensity (windowed χ (Ψ a)) 0) x ≤ T a) ∧
      ∫ a, T a ∂μ = (1 + ε) * ∫ a, torusKinetic e n (Ψ a) ∂μ +
        (1 + ε⁻¹) / 2 * ((∫ r, gradientSq χ r) / (n ^ 3 * cellVolume e)) := by
  have hs : HasCompactSupport χ := hw.hasCompactSupport.mono (by simp)
  have hd := hχ.continuous_fderiv (by simp)
  --> hd : Continuous (fderiv ℝ χ)
  have hg : Continuous (gradientSq χ) := by unfold gradientSq; /-> ⊢ Continuous fun r => ∑ k, ‖(fderiv ℝ χ r) (EuclideanSpace.single k 1)‖ ^ 2 -/ fun_prop
  have hi (P) := integrable_prod_apply_mul (N := M + 2) (P := P)
    (f := vecCons (gradientSq χ) fun _ r => χ r ^ 2) (Fin.cases hg fun _ => hw.continuous)
    (Fin.cases ((hs.fderiv ℝ).mono fun x hx h => hx (by simp [gradientSq, h]))
      fun _ => hw.hasCompactSupport)
  --> hi : ∀ (P : (Fin (M + 2) → Space) → ℝ), Continuous P → Integrable (fun x => (∏ i, vecCons (gradientSq χ) (fun x r => χ r ^ 2) i (x i)) * P x) volume
  simp only [Fin.prod_univ_succ (n := M + 1), Matrix.cons_val_zero, Matrix.cons_val_succ] at hi
  --> hi : ∀ (P : (Fin (M + 2) → Space) → ℝ), Continuous P → Integrable (fun x => (gradientSq χ (x 0) * ∏ x_1, χ (x x_1.succ) ^ 2) * P x) volume
  obtain ⟨j, hj⟩ := hΨ.integral_mul_density (hi (fun _ => 1) continuous_const) continuous_id'
  --> j : Integrable (fun a => ∫ (y : Fin (M + 2) → Space), (gradientSq χ (y 0) * ∏ x, χ (y x.succ) ^ 2) * 1 * spinSum (fun x => ‖Ψ a x‖ ^ 2) y ∂volume) μ
  --> hj : ∫ (y : Fin (M + 2) → Space), (gradientSq χ (y 0) * ∏ x, χ (y x.succ) ^ 2) * 1 * mixedDensity μ Ψ y ∂volume = ∫ (a : A), ∫ (y : Fin (M + 2) → Space), (gradientSq χ (y 0) * ∏ x, χ (y x.succ) ^ 2) * 1 * spinSum (fun x => ‖Ψ a x‖ ^ 2) y ∂volume ∂μ
  simp only [mul_one] at j hj
  --> j : Integrable (fun a => ∫ (y : Fin (M + 2) → Space), … * spinSum (fun x => ‖Ψ a x‖ ^ 2) y ∂volume) μ
  --> hj : ∫ (y : Fin (M + 2) → Space), … * mixedDensity μ Ψ y ∂volume = ∫ (a : A), ∫ (y : Fin (M + 2) → Space), … * spinSum (fun x => ‖Ψ a x‖ ^ 2) y ∂volume ∂μ
  have j₁ := hΨ.integrable_kinetic.const_mul (1 + ε)
  --> j₁ : Integrable (fun x => (1 + ε) * torusKinetic e n (Ψ x)) μ
  have j₂ := j.const_mul ((1 + ε⁻¹) / 2)
  --> j₂ : Integrable (fun x => (1 + ε⁻¹) / 2 * ∫ (y : Fin (M + 2) → Space), (gradientSq χ (y 0) * ∏ x, χ (y x.succ) ^ 2) * spinSum (fun x_1 => ‖Ψ x x_1‖ ^ 2) y ∂volume) μ
  refine ⟨_, j₁.fun_add j₂, fun a => ?_, by
    --> ⊢ ∫ (a : A), (1 + ε) * torusKinetic e n (Ψ a) + (1 + ε⁻¹) / 2 * ∫ (y : Fin (M + 2) → Space), (gradientSq χ (y 0) * ∏ x, χ (y x.succ) ^ 2) * spinSum (fun x => ‖Ψ a x‖ ^ 2) y ∂volume ∂μ = …
    rw [integral_add j₁ j₂, integral_const_mul, integral_const_mul, ← hj,
      hΨ.integral_one_body he hw _ (hi _ hΨ.continuous_density)]⟩
  --> a : A
  --> ⊢ … ≤ (1 + ε) * torusKinetic e n (Ψ a) + (1 + ε⁻¹) / 2 * ∫ (y : Fin (M + 2) → Space), (gradientSq χ (y 0) * ∏ x, χ (y x.succ) ^ 2) * spinSum (fun x => ‖Ψ a x‖ ^ 2) y ∂volume
  have hk := (hΨ.fermionic a).continuous_kineticDensity 0
  --> hk : Continuous (kineticDensity (Ψ a) 0)
  have hτ := Jellium.continuous_spinSum hk
  --> hτ : Continuous (spinSum (kineticDensity (Ψ a) 0))
  have i₁ := integrable_prod_apply_mul (fun _ => hw.continuous) (fun _ => hw.hasCompactSupport) hτ
  --> i₁ : Integrable (fun x => (∏ i, χ (x i) ^ 2) * spinSum (kineticDensity (Ψ a) 0) x) volume
  have i₂ := hi _ (hΨ.continuous_spinSum a)
  -- The squares of the windows tile space, so the main term folds back onto the torus.
  --> i₂ : Integrable (fun x => (gradientSq χ (x 0) * ∏ x_1, χ (x x_1.succ) ^ 2) * spinSum (fun x => ‖Ψ a x‖ ^ 2) x) volume
  rw [torusKinetic, ← integral_spinSum (isCompact_region e n) hk,
    ← hw.integral_prod_mul he hτ (hΨ.periodic_kineticDensity a 0), ← volume_pi,
    ← integral_const_mul, ← integral_const_mul, ← integral_add (i₁.const_mul _) (i₂.const_mul _)]
  --> ⊢ … ≤ ∫ (a_1 : Fin (M + 2) → Space), (1 + ε) * ((∏ i, χ (a_1 i) ^ 2) * spinSum (kineticDensity (Ψ a) 0) a_1) + (1 + ε⁻¹) / 2 * ((gradientSq χ (a_1 0) * ∏ x, χ (a_1 x.succ) ^ 2) * spinSum (fun x => ‖Ψ a x‖ ^ 2) a_1)
  refine integral_mono_of_nonneg (.of_forall fun x => ?_) ((i₁.const_mul _).add (i₂.const_mul _))
    (.of_forall ((hΨ.fermionic a).kineticDensity_windowed_le (hχ.differentiable (by simp)) hε))
  --> x : Fin (M + 2) → Space  ⊢ 0 x ≤ spinSum (kineticDensity (windowed χ (Ψ a)) 0) x
  unfold spinSum kineticDensity gradientSq
  --> ⊢ 0 x ≤ ∑ σ, 1 / 2 * ∑ k, ‖(fderiv ℝ (fun r => windowed χ (Ψ a) (Function.update (withSpin σ x) 0 (r, (withSpin σ x 0).2))) (withSpin σ x 0).1) (EuclideanSpace.single k 1)‖ ^ 2
  positivity

/-- A periodic mixture and a window give an upper bound on the energy `b` per electron. -/
theorem variational_window {b : ℝ}
    (hb : ∀ ψ, IsState (n ^ 3) up ψ → n ^ 3 * b ≤ energy (potential e n) ψ) :
    b ≤ (1 + ε) * ∫ a, torusKinetic e n (Ψ a) ∂μ +
      (∫ r, h r / ‖r‖ * autocorrelation (χ · ^ 2) r) / 2 +
      ((1 + ε⁻¹) * cellVolume e * (∫ r, gradientSq χ r) +
          hartreePairing ((χ · ^ 2) - (region e n).indicator 1)
            ((χ · ^ 2) - (region e n).indicator 1)) /
        (2 * cellVolume e ^ 2 * n ^ 3) := by
  have hs : HasCompactSupport χ := hw.hasCompactSupport.mono (by simp)
  have := hΨ.size_pos
  --> this : 0 < n
  have hc : Continuous fun x : Fin (M + 2) → Space => ∏ i, χ (x i) ^ 2 := by
    have := hχ.continuous
    --> this : Continuous χ
    fun_prop
  have hs₂ := hasCompactSupport_prod_apply (N := M + 2) fun _ => hw.hasCompactSupport
  --> hs₂ : HasCompactSupport fun x => ∏ i, χ (x i) ^ 2
  obtain ⟨T, i₀, hT, h₀⟩ := hΨ.exists_kineticDensity_windowed_le he hχ hw hε
  --> T : A → ℝ;  i₀ : Integrable T μ
  --> hT : ∀ (a : A), ∫ (x : Fin (M + 2) → Space), spinSum (kineticDensity (windowed χ (Ψ a)) 0) x ≤ T a
  --> h₀ : ∫ (a : A), T a ∂μ = (1 + ε) * ∫ (a : A), torusKinetic e n (Ψ a) ∂μ + (1 + ε⁻¹) / 2 * ((∫ (r : Space), gradientSq χ r) / (↑n ^ 3 * cellVolume e))
  obtain ⟨i₁, h₁⟩ :=
    hΨ.integral_mul_density (ν := volume) (hc.integrable_of_hasCompactSupport hs₂) continuous_id'
  --> i₁ : Integrable (fun a => ∫ (y : Fin (M + 2) → Space), (∏ i, χ (y i) ^ 2) * spinSum (fun x => ‖Ψ a x‖ ^ 2) y ∂volume) μ
  --> h₁ : ∫ (y : Fin (M + 2) → Space), (∏ i, χ (y i) ^ 2) * mixedDensity μ Ψ y ∂volume = ∫ (a : A), ∫ (y : Fin (M + 2) → Space), (∏ i, χ (y i) ^ 2) * spinSum (fun x => ‖Ψ a x‖ ^ 2) y ∂volume ∂μ
  obtain ⟨i₂, h₂⟩ := hΨ.integral_mul_density (integrable_potential_mul n he hc hs₂) continuous_id'
  --> i₂ : Integrable (fun a => ∫ (y : Fin (M + 2) → Space), (potential e n y * ∏ i, χ (y i) ^ 2) * spinSum (fun x => ‖Ψ a x‖ ^ 2) y ∂volume) μ
  --> h₂ : ∫ (y : Fin (M + 2) → Space), (potential e n y * ∏ i, χ (y i) ^ 2) * mixedDensity μ Ψ y ∂volume = ∫ (a : A), ∫ (y : Fin (M + 2) → Space), (potential e n y * ∏ i, χ (y i) ^ 2) * spinSum (fun x => ‖Ψ a x‖ ^ 2) y ∂volume ∂μ
  simp only [mul_assoc (potential ..)] at i₂ h₂
  --> i₂ : Integrable (fun a => ∫ (y : Fin (M + 2) → Space), potential e n y * ((∏ i, χ (y i) ^ 2) * spinSum (fun x => ‖Ψ a x‖ ^ 2) y) ∂volume) μ
  --> h₂ : ∫ (y : Fin (M + 2) → Space), potential e n y * ((∏ i, χ (y i) ^ 2) * mixedDensity μ Ψ y) ∂volume = ∫ (a : A), ∫ (y : Fin (M + 2) → Space), potential e n y * ((∏ i, χ (y i) ^ 2) * spinSum (fun x => ‖Ψ a x‖ ^ 2) y) ∂volume ∂μ
  rw [← hΨ.card] at hb
  -- Apply the variational principle to each windowed wave function, and average over the mixture.
  --> hb : ∀ (ψ : (Fin (M + 2) → Space) → ℝ), IsState (M + 2) up ψ → ↑n ^ 3 * b ≤ energy (potential e n) ψ
  have H := integral_mono (i₁.const_mul (n ^ 3 * b)) ((i₀.const_mul (n ^ 3)).fun_add i₂) fun a => by
    --> a : A
    --> ⊢ ↑n ^ 3 * b * ∫ (y : Fin (M + 2) → Space), (∏ i, χ (y i) ^ 2) * spinSum (fun x => ‖Ψ a x‖ ^ 2) y ∂volume ≤ ↑n ^ 3 * T a + ∫ (y : Fin (M + 2) → Space), potential e n y * ((∏ i, χ (y i) ^ 2) * spinSum (fun x => ‖Ψ a x‖ ^ 2) y) ∂volume
    have H := ((hΨ.fermionic a).windowed hχ).variational he hb
      (fun _ => (hasCompactSupport_prod_apply fun _ => hs).smul_right) 0
    --> H : ↑n ^ 3 * b * ∫ (x : Fin (M + 2) → Space), spinSum (fun x => ‖windowed χ (Ψ a) x‖ ^ 2) x ≤ (↑(M + 2) * ∫ (x : Fin (M + 2) → Space), spinSum (kineticDensity (windowed χ (Ψ a)) 0) x) + ∫ (x : Fin (M + 2) → Space), potential e n x * spinSum (fun x => ‖windowed χ (Ψ a) x‖ ^ 2) x
    grw [hT] at H
    --> H : … ≤ ↑(M + 2) * T a + …
    simpa only [spinSum_windowed, Nat.cast_add, Nat.cast_ofNat, hΨ.cast_card] using H
  --> H : ∫ (x : A), ↑n ^ 3 * b * ∫ (y : Fin (M + 2) → Space), (∏ i, χ (y i) ^ 2) * spinSum (fun x_1 => ‖Ψ x x_1‖ ^ 2) y ∂volume ∂μ ≤ ∫ (x : A), ↑n ^ 3 * T x + ∫ (y : Fin (M + 2) → Space), potential e n y * ((∏ i, χ (y i) ^ 2) * spinSum (fun x_1 => ‖Ψ x x_1‖ ^ 2) y) ∂volume ∂μ
  rw [integral_add (i₀.const_mul _) i₂, integral_const_mul, integral_const_mul, h₀, ← h₁, ← h₂,
    hΨ.integral_potential he hw, volume_pi,
    hw.integral_prod_mul he hΨ.continuous_density hΨ.periodic_density, hΨ.integral_density,
    mul_one, ← le_div_iff₀' (by positivity)] at H
  --> H : b ≤ (↑n ^ 3 * ((1 + ε) * ∫ (a : A), torusKinetic e n (Ψ a) ∂μ + (1 + ε⁻¹) / 2 * ((∫ (r : Space), gradientSq χ r) / (↑n ^ 3 * cellVolume e))) + (hartreePairing ((fun x => χ x ^ 2) - (region e n).indicator 1) ((fun x => χ x ^ 2) - (region e n).indicator 1) / (2 * cellVolume e ^ 2) + ↑n ^ 3 / 2 * ∫ (r : Space), h r / ‖r‖ * autocorrelation (fun x => χ x ^ 2) r)) / ↑n ^ 3
  exact H.trans_eq (by field)

end IsPeriodicMixture

/-! ### The thermodynamic limit -/

variable (e n) in
/-- The square of the window that we use at size `n`. -/
noncomputable def tilingWeight (x : Space) : ℝ := window e n (√n)⁻¹ x ^ 2

omit he in
private theorem inv_sqrt_mem_Ioc (hn : 0 < n) : (√n)⁻¹ ∈ Set.Ioc 0 1 :=
  ⟨by positivity, inv_le_one_of_one_le₀ (by simpa)⟩

theorem isTilingWeight_tilingWeight (hn : 0 < n) : IsTilingWeight e n (tilingWeight e n) :=
  isTilingWeight_window_sq he (by positivity) ((inv_sqrt_mem_Ioc hn).2.trans (mod_cast hn))

theorem tendsto_autocorrelation_tilingWeight (r : Space) :
    Tendsto (fun n => autocorrelation (tilingWeight e n) r) atTop (𝓝 1) :=
  tendsto_autocorrelation_window he ((eventually_gt_atTop 0).mono fun _ => inv_sqrt_mem_Ioc) r

/-- **The upper bound at finite size.** The error is the same for all periodic states. -/
theorem exists_finite_size_bound (hε : 0 < ε) :
    ∃ C, ∀ n up t h b, HasPeriodicState e n up t h →
      (∀ ψ, IsState (n ^ 3) up ψ → n ^ 3 * b ≤ energy (potential e n) ψ) →
      b ≤ (1 + ε) * t + (∫ r, h r / ‖r‖ * autocorrelation (tilingWeight e n) r) / 2 + C / √n := by
  obtain ⟨C, hC⟩ := exists_integral_gradientSq_window_le he
  --> C : ℝ
  --> hC : ∀ (n : ℕ) (δ : ℝ), 0 < δ → δ ≤ ↑n → ∫ (x : Space), gradientSq (window e n δ) x ≤ C * ↑n ^ 2 / δ
  obtain ⟨D, hD⟩ := exists_hartreePairing_le (8 * cellVolume e)
  --> D : ℝ
  --> hD : ∀ R > 0, ∀ (f : Space → ℝ), Integrable f volume → (∀ (x : Space), |f x| ≤ 1) → ∫ (x : Space), |f x| ≤ 8 * cellVolume e * R ^ 3 → hartreePairing f f ≤ D * R ^ 5
  refine ⟨((1 + ε⁻¹) * cellVolume e * C + D) / (2 * cellVolume e ^ 2), ?_⟩
  --> ⊢ ∀ (n up : ℕ) (t : ℝ) (h : Space → ℝ) (b : ℝ), HasPeriodicState e n up t h → … → b ≤ … + ((1 + ε⁻¹) * cellVolume e * C + D) / (2 * cellVolume e ^ 2) / √↑n
  rintro n up t h b ⟨M, _, _, μ, Ψ, hΨ, ht⟩ hb
  --> n up : ℕ;  t : ℝ;  h : Space → ℝ;  b : ℝ;  M : ℕ;  w✝¹ : Type;  w✝ : MeasurableSpace w✝¹
  --> μ : Measure w✝¹;  Ψ : w✝¹ → (Fin (M + 2) → Electron) → ℂ;  hΨ : IsPeriodicMixture e n up μ Ψ h
  --> ht : ∫ (a : w✝¹), torusKinetic e n (Ψ a) ∂μ ≤ t
  --> hb : ∀ (ψ : (Fin (n ^ 3) → Space) → ℝ), IsState (n ^ 3) up ψ → ↑n ^ 3 * b ≤ energy (potential e n) ψ
  have hn := hΨ.size_pos
  --> hn : 0 < n
  have hw := isTilingWeight_tilingWeight he hn
  --> hw : IsTilingWeight e n (tilingWeight e n)
  have hδ : (√n)⁻¹ ≤ n := (inv_sqrt_mem_Ioc hn).2.trans (mod_cast hn)
  have hpow (k : ℕ) : (n : ℝ) ^ k = (√n ^ 2) ^ k := by simp
  -- The displaced charge is of order `δ n² = (√n) ^ 3`.
  specialize hD √n (by positivity) _ (hw.integrable.sub integrable_indicator_region)
    (hw.abs_sub_indicator_le _)
    ((integral_abs_window_sq_sub_le he (by positivity) hδ).trans_eq (by rw [hpow]; /-> ⊢ 8 * (√↑n)⁻¹ * (√↑n ^ 2) ^ 2 * cellVolume e = 8 * cellVolume e * √↑n ^ 3 -/ field))
  --> hD : hartreePairing (tilingWeight e n - (region e n).indicator 1) (tilingWeight e n - (region e n).indicator 1) ≤ D * √↑n ^ 5
  unfold tilingWeight at hD ⊢
  --> hD : hartreePairing ((fun x => window e n (√↑n)⁻¹ x ^ 2) - (region e n).indicator 1) ((fun x => window e n (√↑n)⁻¹ x ^ 2) - (region e n).indicator 1) ≤ D * √↑n ^ 5
  --> ⊢ b ≤ (1 + ε) * t + (∫ (r : Space), h r / ‖r‖ * autocorrelation (fun x => window e n (√↑n)⁻¹ x ^ 2) r) / 2 + …
  grw [hΨ.variational_window he contDiff_window hw hε hb, ht, hD, hC n _ (by positivity) hδ]
  --> ⊢ … + ((1 + ε⁻¹) * cellVolume e * (C * ↑n ^ 2 / (√↑n)⁻¹) + D * √↑n ^ 5) / (2 * cellVolume e ^ 2 * ↑n ^ 3) ≤ (1 + ε) * t + (∫ (r : Space), h r / ‖r‖ * autocorrelation (fun x => window e n (√↑n)⁻¹ x ^ 2) r) / 2 + …
  refine le_of_eq (congrArg _ ?_)
  --> ⊢ ((1 + ε⁻¹) * cellVolume e * (C * ↑n ^ 2 / (√↑n)⁻¹) + D * √↑n ^ 5) / (2 * cellVolume e ^ 2 * ↑n ^ 3) = ((1 + ε⁻¹) * cellVolume e * C + D) / (2 * cellVolume e ^ 2) / √↑n
  rw [hpow, hpow]
  --> ⊢ ((1 + ε⁻¹) * cellVolume e * (C * (√↑n ^ 2) ^ 2 / (√↑n)⁻¹) + D * √↑n ^ 5) / (2 * cellVolume e ^ 2 * (√↑n ^ 2) ^ 3) = …
  field

/-- The energy of a periodic hole beyond the distance `R` is at most its positive part over `R`. -/
theorem IsTilingWeight.integral_hole_le (hw : IsTilingWeight e n w) (hh : Continuous h)
    (hp : IsLatticePeriodic e n h) {R : ℝ} (hR : 0 < R) :
    ∫ r, h r / ‖r‖ * autocorrelation w r ≤
      (∫ r in Metric.closedBall 0 R, h r / ‖r‖ * autocorrelation w r) +
        (∫ r in region e n, max (h r) 0) / R := by
  have hc : Continuous fun r => max (h r) 0 := by fun_prop
  have i₁ := hw.integrable_mul_autocorrelation (locallyIntegrable_div_norm hh)
  --> i₁ : Integrable (fun r => h r / ‖r‖ * autocorrelation w r) volume
  have i₂ := (hw.integrable_mul_autocorrelation hc.locallyIntegrable).div_const R
  --> i₂ : Integrable (fun x => max (h x) 0 * autocorrelation w x / R) volume
  rw [← integral_add_compl (s := Metric.closedBall 0 R) measurableSet_closedBall i₁,
    add_le_add_iff_left, ← hw.integral_mul_autocorrelation he hc fun m r => by simp only [hp m],
    ← integral_div]
  --> ⊢ ∫ (x : Space) in (Metric.closedBall 0 R)ᶜ, h x / ‖x‖ * autocorrelation w x ≤ ∫ (a : Space), max (h a) 0 * autocorrelation w a / R
  refine (setIntegral_mono_on i₁.integrableOn i₂.integrableOn measurableSet_closedBall.compl
    fun r hr => ?_).trans
    (setIntegral_le_integral i₂ (.of_forall fun r => ?_))
  --> r : Space;  hr : r ∈ (Metric.closedBall 0 R)ᶜ
  --> ⊢ h r / ‖r‖ * autocorrelation w r ≤ max (h r) 0 * autocorrelation w r / R
  all_goals have := hw.autocorrelation_nonneg r
  --> this : 0 ≤ autocorrelation w r
  · rw [mul_div_right_comm]
    --> ⊢ h r / ‖r‖ * autocorrelation w r ≤ max (h r) 0 / R * autocorrelation w r
    gcongr
    --> ⊢ h r ≤ max (h r) 0
    exacts [le_max_left _ _, le_of_lt (by simpa using hr)]
  --> this : 0 ≤ autocorrelation w r  ⊢ 0 r ≤ (fun x => max (h x) 0 * autocorrelation w x / R) r
  · positivity

/-- **Periodic states give upper bounds.** If periodic states of growing size have kinetic energies
per electron that tend to `t₀`, and bounded holes that tend to `h₀` and have a bounded positive
charge, then the energy per electron is at most `t₀ + ½ ∫ h₀(r) / r`. -/
theorem not_isLowerBound_of_periodic {up n : ℕ → ℕ} {t : ℕ → ℝ} {h : ℕ → Space → ℝ}
    {h₀ : Space → ℝ} {t₀ B C b : ℝ} (growing : Tendsto n atTop atTop)
    (hΨ : ∀ᶠ m in atTop, HasPeriodicState e (n m) (up (n m)) (t m) (h m))
    (bounded : ∀ᶠ m in atTop, ∀ r, h m r ≤ B)
    (charge : ∀ᶠ m in atTop, ∫ r in region e (n m), max (h m r) 0 ≤ C) (ht : Tendsto t atTop (𝓝 t₀))
    (hh : ∀ᵐ r, Tendsto (h · r) atTop (𝓝 (h₀ r))) (integrable : Integrable fun r => h₀ r / ‖r‖)
    (hb : t₀ + (∫ r, h₀ r / ‖r‖) / 2 < b) : ¬IsLowerBound e up b := by
  intro lower
  -- Within the distance `R`, the energy of the hole converges.
  --> lower : IsLowerBound e up b  ⊢ False
  have near (R : ℝ) : Tendsto (fun m =>
        ∫ r in Metric.closedBall 0 R, h m r / ‖r‖ * autocorrelation (tilingWeight e (n m)) r)
      atTop (𝓝 (∫ r in Metric.closedBall 0 R, h₀ r / ‖r‖)) := by
    refine tendsto_integral_filter_of_dominated_convergence (max |-(1 / cellVolume e)| |B| / ‖·‖)
      ?_ ?_ ((locallyIntegrable_div_norm continuous_const).integrableOn_isCompact
        (isCompact_closedBall _ _))
      (ae_restrict_of_ae (hh.mono fun r hr => ?_))
    --> ⊢ ∀ᶠ (n_1 : ℕ) in atTop, AEStronglyMeasurable (fun r => h n_1 r / ‖r‖ * autocorrelation (tilingWeight e (n n_1)) r) (volume.restrict (Metric.closedBall 0 R))
    · filter_upwards [hΨ] with m ⟨_, _, _, _, _, hΨ, _⟩
      --> m w✝⁴ : ℕ;  w✝³ : Type;  w✝² : MeasurableSpace w✝³;  w✝¹ : Measure w✝³
      --> w✝ : w✝³ → (Fin (w✝⁴ + 2) → Electron) → ℂ;  hΨ : IsPeriodicMixture e (n m) (up (n m)) w✝¹ w✝ (h m)
      --> right✝ : ∫ (a : w✝³), torusKinetic e (n m) (w✝ a) ∂w✝¹ ≤ t m
      --> ⊢ AEStronglyMeasurable (fun r => h m r / ‖r‖ * autocorrelation (tilingWeight e (n m)) r) …
      exact ((isTilingWeight_tilingWeight he hΨ.size_pos).integrable_mul_autocorrelation
        (locallyIntegrable_div_norm (hΨ.continuous_hole he))).1.restrict
    --> ⊢ ∀ᶠ (n_1 : ℕ) in atTop, ∀ᵐ (a : Space) ∂volume.restrict (Metric.closedBall 0 R), ‖h n_1 a / ‖a‖ * autocorrelation (tilingWeight e (n n_1)) a‖ ≤ max |(-(1 / cellVolume e))| |B| / ‖a‖
    · filter_upwards [hΨ, bounded] with m ⟨_, _, _, _, _, hΨ, _⟩ bounded
      --> m w✝⁴ : ℕ;  w✝³ : Type;  w✝² : MeasurableSpace w✝³;  w✝¹ : Measure w✝³
      --> w✝ : w✝³ → (Fin (w✝⁴ + 2) → Electron) → ℂ;  hΨ : IsPeriodicMixture e (n m) (up (n m)) w✝¹ w✝ (h m)
      --> right✝ : ∫ (a : w✝³), torusKinetic e (n m) (w✝ a) ∂w✝¹ ≤ t m;  bounded : ∀ (r : Space), h m r ≤ B
      --> ⊢ ∀ᵐ (a : Space) ∂…, ‖h m a / ‖a‖ * autocorrelation (tilingWeight e (n m)) a‖ ≤ …
      have hw := isTilingWeight_tilingWeight he hΨ.size_pos
      --> hw : IsTilingWeight e (n m) (tilingWeight e (n m))
      filter_upwards with r
      --> r : Space
      --> ⊢ ‖h m r / ‖r‖ * autocorrelation (tilingWeight e (n m)) r‖ ≤ max |(-(1 / cellVolume e))| |B| / ‖r‖
      grw [norm_mul, Real.norm_of_nonneg (hw.autocorrelation_nonneg r), hw.autocorrelation_le_one,
        ← abs_le_max_abs_abs (hΨ.neg_le_hole he r) (bounded r)]
      --> ⊢ ‖h m r / ‖r‖‖ * 1 ≤ |h m r| / ‖r‖
      simp
    --> r : Space;  hr : Tendsto (fun x => h x r) atTop (𝓝 (h₀ r))
    --> ⊢ Tendsto (fun n_1 => h n_1 r / ‖r‖ * autocorrelation (tilingWeight e (n n_1)) r) atTop (𝓝 (h₀ r / ‖r‖))
    · simpa using (hr.div_const ‖r‖).mul ((tendsto_autocorrelation_tilingWeight he r).comp growing)
  -- Beyond it, only the hole's positive charge can cost energy, and it costs `O(1 / R)`.
  have key (R : ℝ) (hR : 0 < R) :
      b ≤ (1 + R⁻¹) * t₀ + ((∫ r in Metric.closedBall 0 R, h₀ r / ‖r‖) + C / R) / 2 := by
    obtain ⟨D, finite⟩ := exists_finite_size_bound he (inv_pos.2 hR)
    --> D : ℝ
    --> finite : ∀ (n up : ℕ) (t : ℝ) (h : Space → ℝ) (b : ℝ), HasPeriodicState e n up t h → (∀ (ψ : (Fin (n ^ 3) → Space) → ℝ), IsState (n ^ 3) up ψ → ↑n ^ 3 * b ≤ energy (potential e n) ψ) → b ≤ (1 + R⁻¹) * t + (∫ (r : Space), h r / ‖r‖ * autocorrelation (tilingWeight e n) r) / 2 + D / √↑n
    have limit := ((ht.const_mul (1 + R⁻¹)).add (((near R).add_const (C / R)).div_const 2)).add
      ((Real.tendsto_sqrt_atTop.comp (tendsto_natCast_atTop_atTop.comp growing)).const_div_atTop D)
    --> limit : Tendsto (fun x => (1 + R⁻¹) * t x + ((∫ (r : Space) in Metric.closedBall 0 R, h x r / ‖r‖ * autocorrelation (tilingWeight e (n x)) r) + C / R) / 2 + D / ((fun x => √x) ∘ Nat.cast ∘ n) x) atTop (𝓝 ((1 + R⁻¹) * t₀ + ((∫ (r : Space) in Metric.closedBall 0 R, h₀ r / ‖r‖) + C / R) / 2 + 0))
    refine (ge_of_tendsto limit ?_).trans_eq (add_zero _)
    --> ⊢ ∀ᶠ (c : ℕ) in atTop, b ≤ (1 + R⁻¹) * t c + ((∫ (r : Space) in Metric.closedBall 0 R, h c r / ‖r‖ * autocorrelation (tilingWeight e (n c)) r) + C / R) / 2 + D / ((fun x => √x) ∘ Nat.cast ∘ n) c
    filter_upwards [hΨ, charge, growing.eventually lower] with m hm charge lower
    --> m : ℕ;  hm : HasPeriodicState e (n m) (up (n m)) (t m) (h m)
    --> charge : ∫ (r : Space) in region e (n m), max (h m r) 0 ≤ C
    --> lower : ∀ (ψ : (Fin (n m ^ 3) → Space) → ℝ), IsState (n m ^ 3) (up (n m)) ψ → ↑(n m) ^ 3 * b ≤ energy (potential e (n m)) ψ
    --> ⊢ b ≤ (1 + R⁻¹) * t m + ((∫ (r : Space) in Metric.closedBall 0 R, h m r / ‖r‖ * autocorrelation (tilingWeight e (n m)) r) + C / R) / 2 + D / ((fun x => √x) ∘ Nat.cast ∘ n) m
    have ⟨_, _, _, _, _, hΨ, _⟩ := hm
    --> w✝³ : Type;  w✝² : MeasurableSpace w✝³;  w✝¹ : Measure w✝³;  w✝ : w✝³ → (Fin (w✝⁴ + 2) → Electron) → ℂ
    --> hΨ : IsPeriodicMixture e (n m) (up (n m)) w✝¹ w✝ (h m)
    --> right✝ : ∫ (a : w✝³), torusKinetic e (n m) (w✝ a) ∂w✝¹ ≤ t m
    grw [finite _ _ _ _ _ hm lower,
      (isTilingWeight_tilingWeight he hΨ.size_pos).integral_hole_le he
        (hΨ.continuous_hole he) (hΨ.periodic_hole he) hR, charge]
    --> ⊢ … + D / √↑(n m) ≤ (1 + R⁻¹) * t m + ((∫ (r : Space) in Metric.closedBall 0 R, h m r / ‖r‖ * autocorrelation (tilingWeight e (n m)) r) + C / R) / 2 + …
    rfl
  refine hb.not_ge (ge_of_tendsto ?_ ((eventually_gt_atTop 0).mono key))
  --> ⊢ Tendsto (fun x => (1 + x⁻¹) * t₀ + ((∫ (r : Space) in Metric.closedBall 0 x, h₀ r / ‖r‖) + C / x) / 2) atTop (𝓝 (t₀ + (∫ (r : Space), h₀ r / ‖r‖) / 2))
  simpa using ((tendsto_inv_atTop_zero.const_add 1).mul_const t₀).add
    ((((aecover_closedBall (x := 0) tendsto_id).integral_tendsto_of_countably_generated
      integrable).add (tendsto_id.const_div_atTop C)).div_const 2)

end Jellium

end Jellium.Upper.Tiling

section Jellium.Upper.FermiSea

/-!
# The Fermi sea on the torus

A Fermi sea is a set of shortest vectors of the lattice of momenta, with any choice in the last
shell. As the lattice gets finer, sums over the sea tend to integrals over a ball: such a sum is the
integral of a step function, and dominated convergence applies. The radius of the ball is found by
comparing the size of the sea with the numbers of lattice points in balls.

## Main statements

* `exists_isFermiSea`: there is a sea for every number of electrons.
* `fillsBall_of_isFermiSea` and `FillsBall.tendsto_sum_torusMomentum`: the sum over the sea, per
  volume, tends to `∫ d³k / (2 π) ^ 3` over the Fermi ball.
-/

open MeasureTheory Filter Topology Metric Real
open scoped Shortcuts RealInnerProductSpace

namespace Jellium

/-- No vector `p j` with `j` outside `K` is shorter than one with `j` in `K`. -/
def IsFermiSea {ι : Type*} (p : ι → Space) (K : Finset ι) : Prop :=
  ∀ i ∈ K, ∀ j ∉ K, ‖p i‖ ≤ ‖p j‖

/-- The sets of vectors `p m j` with `j ∈ K m` come to fill the ball of radius `R`. -/
structure FillsBall {ι : Type*} (p : ℕ → ι → Space) (K : ℕ → Finset ι) (R : ℝ) : Prop where
  mem : ∀ r < R, ∀ᶠ m in atTop, ∀ j, ‖p m j‖ ≤ r → j ∈ K m
  norm_le : ∀ r > R, ∀ᶠ m in atTop, ∀ j ∈ K m, ‖p m j‖ ≤ r

variable {e : Fin 3 → Space} (he : 0 < cellVolume e) {K : ℕ → Finset (Fin 3 → ℤ)} {R : ℝ}
  {E : Type*} [NormedAddCommGroup E] [NormedSpace ℝ E] [CompleteSpace E] {F : Space → E}
include he

theorem finite_norm_latticeVector_le {L : ℝ} (hL : 0 < L) (r : ℝ) :
    {j | ‖latticeVector e L j‖ ≤ r}.Finite := by
  refine (Set.Finite.pi' fun k =>
    (isCompact_closedBall (0 : ℤ) (‖dualEdge e k‖ * r / L)).finite_of_discrete).subset
    fun j (hj : _ ≤ r) k => ?_
  --> j : Fin 3 → ℤ;  hj : ‖(latticeVector e L) j‖ ≤ r;  k : Fin 3
  --> ⊢ j k ∈ closedBall 0 (‖dualEdge e k‖ * r / L)
  grw [mem_closedBall_zero_iff, ← hj, ← abs_real_inner_le_norm, inner_dualEdge_latticeVector he]
  --> ⊢ ‖j k‖ ≤ |L * ↑(j k)| / L
  simp [abs_of_pos hL, hL.ne', Int.norm_eq_abs]

/-- Any number of electrons can fill the shortest momenta, with some choice in the last shell. -/
theorem exists_isFermiSea_latticeVector {L : ℝ} (hL : 0 < L) (M : ℕ) :
    ∃ K, IsFermiSea (latticeVector e L) K ∧ K.card = M := by
  induction M with
  --> ⊢ ∃ K, IsFermiSea (⇑(latticeVector e L)) K ∧ K.card = 0
  | zero => exact ⟨∅, by simp [IsFermiSea], rfl⟩
  | succ M ih =>
    --> ih : ∃ K, IsFermiSea (⇑(latticeVector e L)) K ∧ K.card = M
    --> ⊢ ∃ K, IsFermiSea (⇑(latticeVector e L)) K ∧ K.card = M + 1
    obtain ⟨K, hK, rfl⟩ := ih
    --> K : Finset (Fin 3 → ℤ);  hK : IsFermiSea (⇑(latticeVector e L)) K
    --> ⊢ ∃ K_1, IsFermiSea (⇑(latticeVector e L)) K_1 ∧ K_1.card = K.card + 1
    have h : Tendsto (‖latticeVector e L ·‖) cofinite atTop := tendsto_atTop.2 fun r =>
      (finite_norm_latticeVector_le he hL r).eventually_cofinite_notMem.mono
        fun _ h => le_of_not_ge h
    obtain ⟨a, ha, hmin⟩ := h.exists_within_forall_le K.finite_toSet.infinite_compl.nonempty
    --> a : Fin 3 → ℤ;  ha : a ∈ (↑K)ᶜ
    --> hmin : ∀ a_1 ∈ (↑K)ᶜ, ‖(latticeVector e L) a‖ ≤ ‖(latticeVector e L) a_1‖
    refine ⟨insert a K, fun i hi j hj => ?_, Finset.card_insert_of_notMem ha⟩
    --> i : Fin 3 → ℤ;  hi : i ∈ insert a K;  j : Fin 3 → ℤ;  hj : j ∉ insert a K
    --> ⊢ ‖(latticeVector e L) i‖ ≤ ‖(latticeVector e L) j‖
    replace hj := mt Finset.mem_insert_of_mem hj
    --> hj : j ∉ K
    rcases Finset.mem_insert.1 hi with rfl | hi
    --> ha : i ∈ (↑K)ᶜ;  hmin : ∀ a ∈ (↑K)ᶜ, ‖(latticeVector e L) i‖ ≤ ‖(latticeVector e L) a‖
    --> hi : i ∈ insert i K
    exacts [hmin j hj, hK i hi j hj]

/-- A sum over lattice points is the integral of a step function. -/
theorem integral_comp_latticeIndex {L : ℝ} (hL : 0 < L) (K : Finset (Fin 3 → ℤ))
    (f : (Fin 3 → ℤ) → E) :
    ∫ x, Set.indicator K f (latticeIndex e L x) = (L ^ 3 * cellVolume e) • ∑ j ∈ K, f j := by
  have hμ : volume.map (latticeIndex e L) = ENNReal.ofReal (L ^ 3 * cellVolume e) • .count :=
    Measure.ext_of_singleton fun j => by
      --> j : Fin 3 → ℤ
      --> ⊢ (Measure.map (latticeIndex e L) volume) {j} = (ENNReal.ofReal (L ^ 3 * cellVolume e) • Measure.count) {j}
      simp [Measure.map_apply (measurable_latticeIndex e L), volume_preimage_latticeIndex he hL]
  have hf : IntegrableOn f K .count := by
    rw [← Set.biUnion_of_singleton (K : Set (Fin 3 → ℤ)),
      integrableOn_finite_biUnion K.finite_toSet]
    --> ⊢ ∀ i ∈ ↑K, IntegrableOn f {i} Measure.count
    simp
  rw [← integral_map (measurable_latticeIndex e L).aemeasurable .of_discrete, hμ,
    integral_smul_measure, ENNReal.toReal_ofReal (by positivity),
    integral_indicator K.measurableSet, setIntegral_finset _ hf]
  --> ⊢ (L ^ 3 * cellVolume e) • ∑ x ∈ K, Measure.count.real {x} • f x = (L ^ 3 * cellVolume e) • ∑ j ∈ K, f j
  simp

section Riemann

variable {L : ℕ → ℝ} (hL : Tendsto L atTop (𝓝[>] 0))
include hL

theorem tendsto_latticeVector_latticeIndex (x : Space) :
    Tendsto (fun m => latticeVector e (L m) (latticeIndex e (L m) x)) atTop (𝓝 x) := by
  obtain ⟨hL, hpos⟩ := tendsto_nhdsWithin_iff.1 hL
  --> hL : Tendsto L atTop (𝓝 0);  hpos : ∀ᶠ (n : ℕ) in atTop, L n ∈ Set.Ioi 0
  refine tendsto_sub_nhds_zero_iff.1 (squeeze_zero_norm'
    (hpos.mono fun m hm => (norm_sub_rev _ _).trans_le (norm_sub_latticeVector_le he hm x)) ?_)
  --> ⊢ Tendsto (fun m => L m * ∑ k, ‖e k‖) atTop (𝓝 0)
  simpa using hL.mul_const _

/-- Riemann sums over a ball. -/
theorem FillsBall.tendsto_sum (hK : FillsBall (fun m => latticeVector e (L m)) K R)
    (hF : Continuous F) :
    Tendsto (fun m => (L m ^ 3 * cellVolume e) • ∑ j ∈ K m, F (latticeVector e (L m) j)) atTop
      (𝓝 (∫ x in ball 0 R, F x)) := by
  have hL₁ := hL.eventually_mem (Ioc_mem_nhdsGT one_pos)
  --> hL₁ : ∀ᶠ (x : ℕ) in atTop, L x ∈ Set.Ioc 0 1
  obtain ⟨C, hC₀, hC⟩ := ((isCompact_closedBall 0 (R + 1)).image hF).isBounded.exists_pos_norm_le
  -- The sum is the integral of a step function, so use dominated convergence.
  --> C : ℝ;  hC₀ : C > 0;  hC : ∀ x ∈ F '' closedBall 0 (R + 1), ‖x‖ ≤ C
  refine .congr' (hL₁.mono fun m hm => integral_comp_latticeIndex he hm.1 _ _) ?_
  --> ⊢ Tendsto (fun m => ∫ (x : Space), (↑(K m)).indicator (fun j => F ((latticeVector e (L m)) j)) (latticeIndex e (L m) x)) atTop …
  rw [← integral_indicator measurableSet_ball]
  --> ⊢ Tendsto … atTop (𝓝 (∫ (x : Space), (ball 0 R).indicator F x))
  refine tendsto_integral_filter_of_dominated_convergence
    ((closedBall 0 (R + 1 + 1 * ∑ k, ‖e k‖)).indicator fun _ => C)
    (.of_forall fun m => (AEStronglyMeasurable.of_discrete (f := Set.indicator _ _)).comp_measurable
      (measurable_latticeIndex e (L m))) ?_
    ((integrableOn_const measure_closedBall_lt_top.ne).integrable_indicator
      measurableSet_closedBall) ?_
  --> ⊢ ∀ᶠ (n : ℕ) in atTop, ∀ᵐ (a : Space), ‖(↑(K n)).indicator (fun j => F ((latticeVector e (L n)) j)) (latticeIndex e (L n) a)‖ ≤ (closedBall 0 (R + 1 + 1 * ∑ k, ‖e k‖)).indicator (fun x => C) a
  · filter_upwards [hL₁, hK.norm_le _ (lt_add_one R)] with m hm hR
    --> m : ℕ;  hm : L m ∈ Set.Ioc 0 1;  hR : ∀ j ∈ K m, ‖(latticeVector e (L m)) j‖ ≤ R + 1
    --> ⊢ ∀ᵐ (a : Space), ‖(↑(K m)).indicator (fun j => F ((latticeVector e (L m)) j)) (latticeIndex e (L m) a)‖ ≤ …
    filter_upwards with x
    --> x : Space  ⊢ ‖(↑(K m)).indicator … (latticeIndex e (L m) x)‖ ≤ … (fun x => C) x
    by_cases hx : latticeIndex e (L m) x ∈ K m
    --> hx : latticeIndex e (L m) x ∈ K m
    · rw [Set.indicator_of_mem hx, Set.indicator_of_mem]
      --> ⊢ ‖F ((latticeVector e (L m)) (latticeIndex e (L m) x))‖ ≤ C
      · exact hC _ ⟨_, mem_closedBall_zero_iff.2 (hR _ hx), rfl⟩
      --> ⊢ x ∈ closedBall 0 (R + 1 + 1 * ∑ k, ‖e k‖)
      · refine mem_closedBall_zero_iff.2 ((norm_le_insert' x _).trans (add_le_add (hR _ hx) ?_))
        --> ⊢ ‖x - (latticeVector e (L m)) (latticeIndex e (L m) x)‖ ≤ 1 * ∑ k, ‖e k‖
        grw [norm_sub_latticeVector_le he hm.1, hm.2]
    --> hx : latticeIndex e (L m) x ∉ K m
    · rw [Set.indicator_of_notMem hx, norm_zero]
      --> ⊢ 0 ≤ (closedBall 0 (R + 1 + 1 * ∑ k, ‖e k‖)).indicator (fun x => C) x
      exact Set.indicator_nonneg (fun _ _ => hC₀.le) x
  -- The steps converge everywhere but on the Fermi surface, which has measure zero.
  --> ⊢ ∀ᵐ (a : Space), Tendsto (fun n => (↑(K n)).indicator (fun j => F ((latticeVector e (L n)) j)) (latticeIndex e (L n) a)) atTop (𝓝 ((ball 0 R).indicator F a))
  · filter_upwards [compl_mem_ae_iff.2 (Measure.addHaar_sphere volume (0 : Space) R)] with x hx
    --> x : Space;  hx : x ∈ (sphere 0 R)ᶜ
    --> ⊢ Tendsto (fun n => (↑(K n)).indicator … (latticeIndex e (L n) x)) atTop (𝓝 ((ball 0 R).indicator F x))
    have hlim := tendsto_latticeVector_latticeIndex he hL x
    --> hlim : Tendsto (fun m => (latticeVector e (L m)) (latticeIndex e (L m) x)) atTop (𝓝 x)
    rcases lt_or_gt_of_ne (mem_sphere_zero_iff_norm.not.1 hx) with hx | hx <;>
      obtain ⟨r, h₁, h₂⟩ := exists_between hx
    --> hx : ‖x‖ < R;  r : ℝ;  h₁ : ‖x‖ < r;  h₂ : r < R
    · rw [Set.indicator_of_mem (by simpa)]
      --> ⊢ Tendsto … atTop (𝓝 (F x))
      refine ((hF.tendsto x).comp hlim).congr' ?_
      --> ⊢ (F ∘ fun m => (latticeVector e (L m)) (latticeIndex e (L m) x)) =ᶠ[atTop] fun n => …
      filter_upwards [hK.mem r h₂, hlim.norm.eventually_le_const h₁] with m h h'
      --> m : ℕ;  h : ∀ (j : Fin 3 → ℤ), ‖(latticeVector e (L m)) j‖ ≤ r → j ∈ K m
      --> h' : ‖(latticeVector e (L m)) (latticeIndex e (L m) x)‖ ≤ r
      --> ⊢ … m = (↑(K m)).indicator (fun j => F ((latticeVector e (L m)) j)) (latticeIndex e (L m) x)
      simp [h _ h']
    --> hx : R < ‖x‖;  r : ℝ;  h₁ : R < r;  h₂ : r < ‖x‖
    · rw [Set.indicator_of_notMem (by simpa using hx.le)]
      --> ⊢ Tendsto … atTop (𝓝 0)
      refine tendsto_const_nhds.congr' ?_
      --> ⊢ (fun x => 0) =ᶠ[atTop] fun n => …
      filter_upwards [hK.norm_le r h₁, hlim.norm.eventually_const_lt h₂] with m h h'
      --> m : ℕ;  h : ∀ j ∈ K m, ‖(latticeVector e (L m)) j‖ ≤ r
      --> h' : r < ‖(latticeVector e (L m)) (latticeIndex e (L m) x)‖
      --> ⊢ 0 = (↑(K m)).indicator (fun j => F ((latticeVector e (L m)) j)) (latticeIndex e (L m) x)
      simp [mt (h _) h'.not_ge]

/-- The number of lattice points in a ball. -/
theorem exists_tendsto_card_ball (hR : 0 ≤ R) :
    ∃ B : ℕ → Finset (Fin 3 → ℤ), (∀ᶠ m in atTop, ∀ j, j ∈ B m ↔ ‖latticeVector e (L m) j‖ ≤ R) ∧
      Tendsto (fun m => L m ^ 3 * cellVolume e * (B m).card) atTop (𝓝 (R ^ 3 * (π * 4 / 3))) := by
  obtain ⟨B, hB⟩ := ((tendsto_nhdsWithin_iff.1 hL).2.mono fun m hm =>
    (finite_norm_latticeVector_le he hm R).exists_finset).choice
  --> B : ℕ → Finset (Fin 3 → ℤ)
  --> hB : ∀ᶠ (x : ℕ) in atTop, ∀ (a : Fin 3 → ℤ), a ∈ B x ↔ a ∈ {j | ‖(latticeVector e (L x)) j‖ ≤ R}
  have h : FillsBall (fun m => latticeVector e (L m)) B R :=
    ⟨fun r hr => hB.mono fun m h j hj => (h j).2 (hj.trans hr.le),
      fun r hr => hB.mono fun m h j hj => le_trans ((h j).1 hj) hr.le⟩
  refine ⟨B, hB, ?_⟩
  --> ⊢ Tendsto (fun m => L m ^ 3 * cellVolume e * ↑(B m).card) atTop (𝓝 (R ^ 3 * (π * 4 / 3)))
  simpa [volume_real_ball_space hR] using h.tendsto_sum he hL (continuous_const (y := (1 : ℝ)))

/-- Fermi seas fill the ball that has their volume. -/
theorem fillsBall_latticeVector (hR : 0 ≤ R)
    (hK : ∀ᶠ m in atTop, IsFermiSea (latticeVector e (L m)) (K m))
    (hM : Tendsto (fun m => L m ^ 3 * cellVolume e * (K m).card) atTop (𝓝 (R ^ 3 * (π * 4 / 3)))) :
    FillsBall (fun m => latticeVector e (L m)) K R := by
  have hpos : ∀ᶠ m in atTop, 0 < L m := (tendsto_nhdsWithin_iff.1 hL).2
  refine ⟨fun r hr => ?_, fun r hr => ?_⟩
  -- If the sea missed a point of a smaller ball, it would lie inside that ball, and have too few
  -- points.
  --> r : ℝ;  hr : r < R
  --> ⊢ ∀ᶠ (m : ℕ) in atTop, ∀ (j : Fin 3 → ℤ), ‖(latticeVector e (L m)) j‖ ≤ r → j ∈ K m
  · rcases lt_or_ge r 0 with hr₀ | hr₀
    --> hr₀ : r < 0
    · exact .of_forall fun _ _ h => absurd ((norm_nonneg _).trans h) hr₀.not_ge
    --> hr₀ : 0 ≤ r
    obtain ⟨B, hB, hlim⟩ := exists_tendsto_card_ball he hL hr₀
    --> B : ℕ → Finset (Fin 3 → ℤ)
    --> hB : ∀ᶠ (m : ℕ) in atTop, ∀ (j : Fin 3 → ℤ), j ∈ B m ↔ ‖(latticeVector e (L m)) j‖ ≤ r
    --> hlim : Tendsto (fun m => L m ^ 3 * cellVolume e * ↑(B m).card) atTop (𝓝 (r ^ 3 * (π * 4 / 3)))
    filter_upwards [hpos, hK, hB, hlim.eventually_lt hM (by gcongr)] with m _ hK hB hlt j hj
    --> m : ℕ;  a✝ : 0 < L m;  hK : IsFermiSea (⇑(latticeVector e (L m))) (K m)
    --> hB : ∀ (j : Fin 3 → ℤ), j ∈ B m ↔ ‖(latticeVector e (L m)) j‖ ≤ r
    --> hlt : L m ^ 3 * cellVolume e * ↑(B m).card < L m ^ 3 * cellVolume e * ↑(K m).card;  j : Fin 3 → ℤ
    --> hj : ‖(latticeVector e (L m)) j‖ ≤ r
    contrapose! hlt
    --> hlt : j ∉ K m  ⊢ L m ^ 3 * cellVolume e * ↑(K m).card ≤ L m ^ 3 * cellVolume e * ↑(B m).card
    gcongr
    --> ⊢ K m ⊆ B m
    exact fun i hi => (hB i).2 ((hK i hi j hlt).trans hj)
  -- If it reached beyond a larger ball, it would contain that ball, and have too many.
  --> r : ℝ;  hr : r > R  ⊢ ∀ᶠ (m : ℕ) in atTop, ∀ j ∈ K m, ‖(latticeVector e (L m)) j‖ ≤ r
  · obtain ⟨B, hB, hlim⟩ := exists_tendsto_card_ball he hL (hR.trans hr.le)
    --> B : ℕ → Finset (Fin 3 → ℤ)
    --> hB : ∀ᶠ (m : ℕ) in atTop, ∀ (j : Fin 3 → ℤ), j ∈ B m ↔ ‖(latticeVector e (L m)) j‖ ≤ r
    --> hlim : Tendsto (fun m => L m ^ 3 * cellVolume e * ↑(B m).card) atTop (𝓝 (r ^ 3 * (π * 4 / 3)))
    filter_upwards [hpos, hK, hB, hM.eventually_lt hlim (by gcongr)] with m _ hK hB hlt j hj
    --> m : ℕ;  a✝ : 0 < L m;  hK : IsFermiSea (⇑(latticeVector e (L m))) (K m)
    --> hB : ∀ (j : Fin 3 → ℤ), j ∈ B m ↔ ‖(latticeVector e (L m)) j‖ ≤ r
    --> hlt : L m ^ 3 * cellVolume e * ↑(K m).card < L m ^ 3 * cellVolume e * ↑(B m).card;  j : Fin 3 → ℤ
    --> hj : j ∈ K m
    contrapose! hlt
    --> hlt : r < ‖(latticeVector e (L m)) j‖
    --> ⊢ L m ^ 3 * cellVolume e * ↑(B m).card ≤ L m ^ 3 * cellVolume e * ↑(K m).card
    gcongr
    --> ⊢ B m ⊆ K m
    exact fun i hi => by_contra fun h => hlt.not_ge ((hK j hj i h).trans ((hB i).1 hi))

end Riemann

/-! ### Momenta on the torus -/

variable (e) in
/-- The momenta of the plane waves that have the periods `n • e k`. -/
noncomputable def torusMomentum (n : ℕ) : (Fin 3 → ℤ) →+ Space :=
  latticeVector (dualEdge e) (2 * π / n)

theorem cellVolume_dualEdge_pos : 0 < cellVolume (dualEdge e) := by
  rwa [cellVolume_dualEdge, inv_pos]

/-- There are Fermi seas of every size. -/
theorem exists_isFermiSea {n : ℕ} (hn : 0 < n) (M : ℕ) :
    ∃ K, IsFermiSea (torusMomentum e n) K ∧ K.card = M :=
  exists_isFermiSea_latticeVector (cellVolume_dualEdge_pos he) (by positivity) M

variable {n : ℕ → ℕ} (hn : Tendsto n atTop atTop) {kF : ℝ}
include hn

omit he in
theorem tendsto_momentum_spacing : Tendsto (fun m => 2 * π / n m) atTop (𝓝[>] 0) :=
  tendsto_nhdsWithin_iff.2 ⟨(tendsto_const_div_atTop_nhds_zero_nat _).comp hn,
    (hn.eventually_gt_atTop 0).mono fun _ _ => Set.mem_Ioi.2 (by positivity)⟩

/-- Fermi seas whose density tends to `kF³ / 6π²` fill the ball of radius `kF`. -/
theorem fillsBall_of_isFermiSea (hk : 0 ≤ kF)
    (hK : ∀ᶠ m in atTop, IsFermiSea (torusMomentum e (n m)) (K m))
    (hM : Tendsto (fun m => (K m).card / (n m ^ 3 * cellVolume e)) atTop
      (𝓝 (kF ^ 3 / (6 * π ^ 2)))) :
    FillsBall (fun m => torusMomentum e (n m)) K kF := by
  refine fillsBall_latticeVector (cellVolume_dualEdge_pos he) (tendsto_momentum_spacing hn) hk hK ?_
  --> ⊢ Tendsto (fun m => (2 * π / ↑(n m)) ^ 3 * cellVolume (dualEdge e) * ↑(K m).card) atTop (𝓝 (kF ^ 3 * (π * 4 / 3)))
  convert hM.const_mul ((2 * π) ^ 3) using 2
  --> x✝ : ℕ
  --> ⊢ (2 * π / ↑(n x✝)) ^ 3 * cellVolume (dualEdge e) * ↑(K x✝).card = (2 * π) ^ 3 * (↑(K x✝).card / (↑(n x✝) ^ 3 * cellVolume e))
  · rw [cellVolume_dualEdge]; /-> ⊢ (2 * π / ↑(n x✝)) ^ 3 * (cellVolume e)⁻¹ * ↑(K x✝).card = … -/ ring
  --> ⊢ kF ^ 3 * (π * 4 / 3) = (2 * π) ^ 3 * (kF ^ 3 / (6 * π ^ 2))
  · field

/-- **Sums over the Fermi sea tend to integrals over the Fermi ball.** -/
theorem FillsBall.tendsto_sum_torusMomentum (hK : FillsBall (fun m => torusMomentum e (n m)) K kF)
    (hF : Continuous F) :
    Tendsto (fun m => (n m ^ 3 * cellVolume e)⁻¹ • ∑ j ∈ K m, F (torusMomentum e (n m) j)) atTop
      (𝓝 (((2 * π) ^ 3)⁻¹ • ∫ k in ball 0 kF, F k)) := by
  refine ((hK.tendsto_sum (cellVolume_dualEdge_pos he) (tendsto_momentum_spacing hn) hF).const_smul
    ((2 * π) ^ 3)⁻¹).congr fun m => ?_
  --> m : ℕ
  --> ⊢ ((2 * π) ^ 3)⁻¹ • ((2 * π / ↑(n m)) ^ 3 * cellVolume (dualEdge e)) • ∑ j ∈ K m, F ((latticeVector (dualEdge e) (2 * π / ↑(n m))) j) = …
  rw [smul_smul, cellVolume_dualEdge, torusMomentum]
  --> ⊢ (((2 * π) ^ 3)⁻¹ * ((2 * π / ↑(n m)) ^ 3 * (cellVolume e)⁻¹)) • … = (↑(n m) ^ 3 * cellVolume e)⁻¹ • ∑ j ∈ K m, F ((latticeVector (dualEdge e) (2 * π / ↑(n m))) j)
  congr 1
  --> ⊢ ((2 * π) ^ 3)⁻¹ * ((2 * π / ↑(n m)) ^ 3 * (cellVolume e)⁻¹) = (↑(n m) ^ 3 * cellVolume e)⁻¹
  field

end Jellium

end Jellium.Upper.FermiSea

section Jellium.Upper.FermiBall

/-!
# Integrals over the Fermi ball

The kinetic energy, the density matrix and the exchange energy of free electrons of one spin.
The density matrix is found by cutting the ball into discs. It involves the spherical Bessel
function `j₁`, and the exchange integral is elementary because `(j₀² + j₁²)' = -4 j₁² / x`.

## Main statements

* `freeDensityMatrix_eq`: `γ(r) = kF² j₁(kF r) / (2 π² r)`.
* `integral_freeDensityMatrix_sq_div`: `∫ γ² / r = kF⁴ / (4 π³)`.
* `integral_ball_kinetic`: the kinetic energy per volume is `kF⁵ / (20 π²)`.
-/

open MeasureTheory Filter Topology Metric Real Set
open Complex (I)
open scoped Shortcuts RealInnerProductSpace

namespace Jellium

variable {R kF : ℝ}

section Slices

variable {E : Type*} [NormedAddCommGroup E] [NormedSpace ℝ E] [CompleteSpace E] {f : ℝ → E}

/-- Cutting a ball into discs perpendicular to the first axis. -/
theorem integral_ball_comp_apply_zero (hR : 0 ≤ R) (hf : Continuous f) :
    ∫ k : Space in ball 0 R, f (k 0) = ∫ t in -R..R, ((R ^ 2 - t ^ 2) * π) • f t := by
  have hi : IntegrableOn (fun k : Space => f (k 0)) (ball 0 R) :=
    (ContinuousOn.integrableOn_compact (isCompact_closedBall 0 R) (by fun_prop)).mono_set
      ball_subset_closedBall
  have hμ (d) := (EuclideanSpace.volume_preserving_symm_measurableEquiv_toLp (Fin d)).symm
  --> hμ : ∀ (d : ℕ), MeasurePreserving (⇑(MeasurableEquiv.toLp 2 (Fin d → ℝ)).symm.symm) volume volume
  rw [← integral_indicator measurableSet_ball, ← (hμ 3).integral_comp',
    intervalIntegral.integral_of_le (by linarith), ← integral_indicator measurableSet_Ioc]
  --> ⊢ ∫ (x : Fin 3 → ℝ), (ball 0 R).indicator (fun k => f (k.ofLp 0)) ((MeasurableEquiv.toLp 2 (Fin 3 → ℝ)).symm.symm x) ∂volume = ∫ (x : ℝ), (Ioc (-R) R).indicator (fun x => ((R ^ 2 - x ^ 2) * π) • f x) x ∂volume
  refine (integral_eq_integral_vecCons
    ((hμ 3).integrable_comp_of_integrable (hi.integrable_indicator measurableSet_ball))).trans
    (integral_congr_ae (.of_forall fun t => ?_))
  -- The slice at the height `t` is a disc of radius `√(R² - t²)`.
  --> t : ℝ
  --> ⊢ (fun x => ∫ (z : Fin 2 → ℝ), (((ball 0 R).indicator fun k => f (k.ofLp 0)) ∘ ⇑…) (Matrix.vecCons x z) ∂Measure.pi fun x => volume) t = (Ioc (-R) R).indicator … t
  trans ∫ _ : EuclideanSpace ℝ (Fin 2) in ball 0 √(R ^ 2 - t ^ 2), f t
  --> ⊢ … = ∫ (x : EuclideanSpace ℝ (Fin 2)) in ball 0 √(R ^ 2 - t ^ 2), f t
  · rw [← integral_indicator measurableSet_ball, ← (hμ 2).integral_comp']
    --> ⊢ … = ∫ (x : Fin 2 → ℝ), (ball 0 √(R ^ 2 - t ^ 2)).indicator (fun x => f t) ((MeasurableEquiv.toLp 2 (Fin 2 → ℝ)).symm.symm x) ∂volume
    refine integral_congr_ae (.of_forall fun z => @if_congr _ _ _ (_) (_) _ _ _ _ ?_ rfl rfl)
    --> z : Fin 2 → ℝ  ⊢ … (Matrix.vecCons t z) ∈ ball 0 R ↔ … z ∈ ball 0 √(R ^ 2 - t ^ 2)
    rw [mem_ball_zero_iff, mem_ball_zero_iff, lt_sqrt (norm_nonneg _),
      ← sq_lt_sq₀ (norm_nonneg _) hR]
    --> ⊢ ‖…‖ ^ 2 < R ^ 2 ↔ ‖…‖ ^ 2 < R ^ 2 - t ^ 2
    simp [EuclideanSpace.norm_sq_eq, Fin.sum_univ_succ, lt_sub_iff_add_lt']
  --> ⊢ ∫ (x : EuclideanSpace ℝ (Fin 2)) in ball 0 √(R ^ 2 - t ^ 2), f t = …
  · by_cases ht : t ∈ Ioc (-R) R
    --> ht : t ∈ Ioc (-R) R
    · simp [ht, Measure.real, pi_pos.le, sq_le_sq' ht.1.le ht.2]
    --> ht : t ∉ Ioc (-R) R
    · rw [sqrt_eq_zero_of_nonpos (by rcases not_and_or.1 ht with h | h <;> nlinarith)]
      --> ⊢ ∫ (x : EuclideanSpace ℝ (Fin 2)) in ball 0 0, f t = …
      simp [ht]

/-- Cutting a ball into discs perpendicular to `r`. -/
theorem integral_ball_comp_inner (hR : 0 ≤ R) (hf : Continuous f) (r : Space) :
    ∫ k in ball 0 R, f ⟪k, r⟫ = ∫ t in -R..R, ((R ^ 2 - t ^ 2) * π) • f (‖r‖ * t) := by
  obtain ⟨U, hU⟩ : ∃ U : Space ≃ₗᵢ[ℝ] Space, U (.single 0 ‖r‖) = r :=
    ⟨_, Submodule.reflection_sub (by simp)⟩
  rw [← U.measurePreserving.setIntegral_preimage_emb U.toHomeomorph.measurableEmbedding,
    ← integral_ball_comp_apply_zero hR (by fun_prop)]
  --> ⊢ ∫ (x : Space) in ⇑U ⁻¹' ball 0 R, f ⟪U x, r⟫ ∂volume = ∫ (k : Space) in ball 0 R, f (‖r‖ * k.ofLp 0)
  conv_lhs => rw [← hU]
  --> ⊢ ∫ (x : Space) in ⇑U ⁻¹' ball 0 R, f ⟪U x, U (EuclideanSpace.single 0 ‖r‖)⟫ ∂volume = …
  simp [EuclideanSpace.inner_single_right]

end Slices

/-- The spherical Bessel function `j₁`. -/
noncomputable def sphericalBesselOne (x : ℝ) : ℝ := (sin x - x * cos x) / x ^ 2

private theorem hasDerivAt_sin_sub_mul_cos (x : ℝ) :
    HasDerivAt (fun x => sin x - x * cos x) (x * sin x) x :=
  ((hasDerivAt_sin x).sub ((hasDerivAt_id' x).mul (hasDerivAt_cos x))).congr_deriv (by ring)

theorem tendsto_sphericalBesselOne_zero : Tendsto sphericalBesselOne (𝓝[>] 0) (𝓝 0) := by
  have h {f : ℝ → ℝ} (hf : Continuous f) (h₀ : f 0 = 0) : Tendsto f (𝓝[>] 0) (𝓝 0) :=
    (hf.tendsto' 0 0 h₀).mono_left nhdsWithin_le_nhds
  have hpos : ∀ᶠ x : ℝ in 𝓝[>] 0, 0 < x := self_mem_nhdsWithin
  exact HasDerivAt.lhopital_zero_nhdsGT (.of_forall hasDerivAt_sin_sub_mul_cos)
    (.of_forall (hasDerivAt_pow 2)) (hpos.mono fun _ _ => by positivity)
    (h (by fun_prop) (by simp)) (h (by fun_prop) (by simp))
    ((h (continuous_sin.div_const 2) (by simp)).congr' (hpos.mono fun _ _ => by simp [field]))

/-- The integral that gives the exchange energy of the free gas. -/
theorem integral_sphericalBesselOne_sq_div :
    ∫ x in Ioi 0, sphericalBesselOne x ^ 2 / x = 1 / 4 := by
  have h₀ : sphericalBesselOne 0 = 0 := by simp [sphericalBesselOne]
  -- A primitive is `-(j₀² + j₁²) / 4`. We check that it is continuous at 0, its derivative, and
  -- that it vanishes at infinity.
  refine (integral_Ioi_of_hasDerivAt_of_nonneg (l := (0 ^ 2 + 0 ^ 2) / -4)
    (g := fun x => (sinc x ^ 2 + sphericalBesselOne x ^ 2) / -4) ?_ (fun x (hx : 0 < x) => ?_)
    (fun x (hx : 0 < x) => by positivity) ?_).trans (by norm_num [h₀])
  --> ⊢ ContinuousWithinAt (fun x => (sinc x ^ 2 + sphericalBesselOne x ^ 2) / -4) (Ici 0) 0
  · refine ((continuous_sinc.continuousWithinAt.pow 2).add (.pow ?_ 2)).div_const _
    --> ⊢ ContinuousWithinAt sphericalBesselOne (Ici 0) 0
    rw [← continuousWithinAt_Ioi_iff_Ici, ContinuousWithinAt, h₀]
    --> ⊢ Tendsto sphericalBesselOne (𝓝[>] 0) (𝓝 0)
    exact tendsto_sphericalBesselOne_zero
  --> x : ℝ;  hx : 0 < x
  --> ⊢ HasDerivAt (fun x => (sinc x ^ 2 + sphericalBesselOne x ^ 2) / -4) (sphericalBesselOne x ^ 2 / x) x
  · have h₁ := ((hasDerivAt_sin x).div (hasDerivAt_id' x) hx.ne').congr_of_eventuallyEq
      ((eventually_ne_nhds hx.ne').mono fun _ => sinc_of_ne_zero)
    --> h₁ : HasDerivAt sinc ((cos x * x - sin x * 1) / x ^ 2) x
    have h₂ := (hasDerivAt_sin_sub_mul_cos x).fun_div (hasDerivAt_pow 2 x) (by positivity)
    --> h₂ : HasDerivAt (fun y => (sin y - y * cos y) / y ^ 2) ((x * sin x * x ^ 2 - (sin x - x * cos x) * (↑2 * x ^ (2 - 1))) / (x ^ 2) ^ 2) x
    refine (((h₁.pow 2).add (h₂.pow 2)).div_const _).congr_deriv ?_
    --> ⊢ (↑2 * sinc x ^ (2 - 1) * ((cos x * x - sin x * 1) / x ^ 2) + ↑2 * ((sin x - x * cos x) / x ^ 2) ^ (2 - 1) * ((x * sin x * x ^ 2 - (sin x - x * cos x) * (↑2 * x ^ (2 - 1))) / (x ^ 2) ^ 2)) / -4 = sphericalBesselOne x ^ 2 / x
    simp only [sinc_of_ne_zero hx.ne', sphericalBesselOne, Nat.add_one_sub_one, Nat.cast_ofNat]
    --> ⊢ (2 * (sin x / x) ^ 1 * ((cos x * x - sin x * 1) / x ^ 2) + 2 * ((sin x - x * cos x) / x ^ 2) ^ 1 * ((x * sin x * x ^ 2 - (sin x - x * cos x) * (2 * x ^ 1)) / (x ^ 2) ^ 2)) / -4 = ((sin x - x * cos x) / x ^ 2) ^ 2 / x
    field
  --> ⊢ Tendsto (fun x => (sinc x ^ 2 + sphericalBesselOne x ^ 2) / -4) atTop (𝓝 ((0 ^ 2 + 0 ^ 2) / -4))
  · have hs := tendsto_bdd_div_atTop_nhds_zero (.of_forall neg_one_le_sin) (.of_forall sin_le_one)
      tendsto_id
    --> hs : Tendsto (fun x => sin x / id x) atTop (𝓝 0)
    have hc := tendsto_bdd_div_atTop_nhds_zero (.of_forall neg_one_le_cos) (.of_forall cos_le_one)
      tendsto_id
    --> hc : Tendsto (fun x => cos x / id x) atTop (𝓝 0)
    have hj := (hs.div_atTop tendsto_id).sub hc
    --> hj : Tendsto (fun x => sin x / id x / id x - cos x / id x) atTop (𝓝 (0 - 0))
    rw [sub_zero] at hj
    --> hj : Tendsto (fun x => sin x / id x / id x - cos x / id x) atTop (𝓝 0)
    refine (((hs.pow 2).add (hj.pow 2)).div_const _).congr' ?_
    --> ⊢ (fun a => ((sin a / id a) ^ 2 + (sin a / id a / id a - cos a / id a) ^ 2) / -4) =ᶠ[atTop] fun x => …
    filter_upwards [eventually_ne_atTop 0] with x hx
    --> x : ℝ;  hx : x ≠ 0  ⊢ ((sin x / id x) ^ 2 + (sin x / id x / id x - cos x / id x) ^ 2) / -4 = …
    simp only [sinc_of_ne_zero hx, sphericalBesselOne, id, field]

/-- The density matrix, at separation `r`, of free electrons of one spin. -/
noncomputable def freeDensityMatrix (kF : ℝ) (r : Space) : ℂ :=
  ((2 * π) ^ 3)⁻¹ • ∫ k in ball 0 kF, Complex.exp (⟪k, r⟫ * I)

/-- The closed form of the density matrix of free electrons. -/
theorem freeDensityMatrix_eq (hk : 0 < kF) {r : Space} (hr : r ≠ 0) :
    freeDensityMatrix kF r = (kF ^ 2 * sphericalBesselOne (kF * ‖r‖) / (2 * π ^ 2 * ‖r‖) : ℝ) := by
  rw [freeDensityMatrix,
    integral_ball_comp_inner (f := fun t : ℝ => Complex.exp (t * I)) hk.le (by fun_prop)]
  --> ⊢ ((2 * π) ^ 3)⁻¹ • ∫ (t : ℝ) in -kF..kF, ((kF ^ 2 - t ^ 2) * π) • Complex.exp (↑(‖r‖ * t) * I) = …
  have ha : (‖r‖ : ℂ) ≠ 0 := by simpa
  have hk' : (kF : ℂ) ≠ 0 := mod_cast hk.ne'
  generalize ‖r‖ = a at ha ⊢
  -- The integral over the discs has this elementary primitive.
  --> a : ℝ;  ha : ↑a ≠ 0
  --> ⊢ ((2 * π) ^ 3)⁻¹ • ∫ (t : ℝ) in -kF..kF, ((kF ^ 2 - t ^ 2) * π) • Complex.exp (↑(a * t) * I) = ↑(kF ^ 2 * sphericalBesselOne (kF * a) / (2 * π ^ 2 * a))
  let G (t : ℂ) :=
    π * ((t ^ 2 - kF ^ 2 - 2 / a ^ 2) * I / a - 2 * t / a ^ 2) * Complex.exp (a * t * I)
  have hG (t : ℂ) : HasDerivAt G ((kF ^ 2 - t ^ 2) * π * Complex.exp (a * t * I)) t := by
    refine ((((((((hasDerivAt_pow 2 t).sub_const _).sub_const _).mul_const I).div_const _).fun_sub
      ((hasDerivAt_const_mul 2).div_const _)).const_mul _).fun_mul
      ((hasDerivAt_const_mul _).mul_const I).cexp).congr_deriv ?_
    --> ⊢ ↑π * (↑2 * t ^ (2 - 1) * I / ↑a - 2 / ↑a ^ 2) * Complex.exp (↑a * t * I) + ↑π * ((t ^ 2 - ↑kF ^ 2 - 2 / ↑a ^ 2) * I / ↑a - 2 * t / ↑a ^ 2) * (Complex.exp (↑a * t * I) * (↑a * I)) = (↑kF ^ 2 - t ^ 2) * ↑π * Complex.exp (↑a * t * I)
    field_simp
    --> ⊢ ↑2 * t ^ (2 - 1) * I * ↑a - 2 + I * (I * (↑a ^ 2 * (t ^ 2 - ↑kF ^ 2) - 2) - ↑a * 2 * t) = ↑a ^ 2 * (↑kF ^ 2 - t ^ 2)
    grind [Complex.I_sq]
  rw [intervalIntegral.integral_eq_sub_of_hasDerivAt
    (fun t _ => (hG t).comp_ofReal.congr_deriv (by simp))
    (Continuous.intervalIntegrable (by fun_prop) _ _)]
  --> ⊢ ((2 * π) ^ 3)⁻¹ • (G ↑kF - G ↑(-kF)) = ↑(kF ^ 2 * sphericalBesselOne (kF * a) / (2 * π ^ 2 * a))
  simp only [G, Complex.exp_mul_I, sphericalBesselOne, Complex.real_smul]
  --> ⊢ ↑((2 * π) ^ 3)⁻¹ * (↑π * ((↑kF ^ 2 - ↑kF ^ 2 - 2 / ↑a ^ 2) * I / ↑a - 2 * ↑kF / ↑a ^ 2) * (Complex.cos (↑a * ↑kF) + Complex.sin (↑a * ↑kF) * I) - ↑π * ((↑(-kF) ^ 2 - ↑kF ^ 2 - 2 / ↑a ^ 2) * I / ↑a - 2 * ↑(-kF) / ↑a ^ 2) * (Complex.cos (↑a * ↑(-kF)) + Complex.sin (↑a * ↑(-kF)) * I)) = ↑(kF ^ 2 * ((sin (kF * a) - kF * a * cos (kF * a)) / (kF * a) ^ 2) / (2 * π ^ 2 * a))
  push_cast
  --> ⊢ ((2 * ↑π) ^ 3)⁻¹ * (… - ↑π * (((-↑kF) ^ 2 - ↑kF ^ 2 - 2 / ↑a ^ 2) * I / ↑a - 2 * -↑kF / ↑a ^ 2) * (Complex.cos (↑a * -↑kF) + Complex.sin (↑a * -↑kF) * I)) = ↑kF ^ 2 * ((Complex.sin (↑kF * ↑a) - ↑kF * ↑a * Complex.cos (↑kF * ↑a)) / (↑kF * ↑a) ^ 2) / (2 * ↑π ^ 2 * ↑a)
  simp only [mul_neg, Complex.cos_neg, Complex.sin_neg]
  --> ⊢ ((2 * ↑π) ^ 3)⁻¹ * (… - ↑π * (… - -(2 * ↑kF) / ↑a ^ 2) * (Complex.cos (↑a * ↑kF) + -Complex.sin (↑a * ↑kF) * I)) = …
  field_simp
  --> ⊢ ((↑kF ^ 2 * (1 - 1) * ↑a ^ 2 - 2) * I - 2 * ↑kF * ↑a) * (Complex.cos (↑kF * ↑a) + I * Complex.sin (↑kF * ↑a)) - ((↑kF ^ 2 * (1 - 1) * ↑a ^ 2 - 2) * I - -(2 * ↑kF * ↑a)) * (Complex.cos (↑kF * ↑a) + -(I * Complex.sin (↑kF * ↑a))) = 2 ^ 2 * …
  grind [Complex.I_sq]

/-- The exchange integral of free electrons of one spin. -/
theorem integral_freeDensityMatrix_sq_div (hk : 0 ≤ kF) :
    ∫ r, ‖freeDensityMatrix kF r‖ ^ 2 / ‖r‖ = kF ^ 4 / (4 * π ^ 3) := by
  rcases hk.eq_or_lt with rfl | hk
  --> hk : 0 ≤ 0  ⊢ ∫ (r : Space), ‖freeDensityMatrix 0 r‖ ^ 2 / ‖r‖ = 0 ^ 4 / (4 * π ^ 3)
  · simp [freeDensityMatrix]
  --> hk : 0 < kF
  let f (r : ℝ) := (kF ^ 2 * sphericalBesselOne (kF * r) / (2 * π ^ 2 * r)) ^ 2 / r
  calc _ = ∫ r : Space, f ‖r‖ := integral_congr_ae <| (volume.ae_ne 0).mono fun r hr => by
        --> r : Space;  hr : r ≠ 0  ⊢ ‖freeDensityMatrix kF r‖ ^ 2 / ‖r‖ = (fun r => f ‖r‖) r
        simp only [freeDensityMatrix_eq hk hr, Complex.norm_real, norm_eq_abs, sq_abs, f]
    _ = kF ^ 5 / π ^ 3 * ∫ r in Ioi 0, sphericalBesselOne (kF * r) ^ 2 / (kF * r) := by
      rw [integral_comp_norm_space, ← integral_const_mul, ← integral_const_mul]
      --> ⊢ ∫ (a : ℝ) in Ioi 0, 4 * π * (a ^ 2 * f a) = ∫ (a : ℝ) in Ioi 0, kF ^ 5 / π ^ 3 * (sphericalBesselOne (kF * a) ^ 2 / (kF * a))
      exact setIntegral_congr_fun measurableSet_Ioi fun r (_ : 0 < r) => by simp only [f]; /-> r : ℝ;  x✝ : 0 < r  ⊢ 4 * π * (r ^ 2 * ((kF ^ 2 * sphericalBesselOne (kF * r) / (2 * π ^ 2 * r)) ^ 2 / r)) = kF ^ 5 / π ^ 3 * (sphericalBesselOne (kF * r) ^ 2 / (kF * r)) -/ field
    _ = _ := by
      rw [integral_comp_mul_left_Ioi (fun x => sphericalBesselOne x ^ 2 / x) 0 hk, mul_zero,
        integral_sphericalBesselOne_sq_div, smul_eq_mul]
      --> ⊢ kF ^ 5 / π ^ 3 * (kF⁻¹ * (1 / 4)) = kF ^ 4 / (4 * π ^ 3)
      field

theorem integrable_freeDensityMatrix_sq_div (hk : 0 ≤ kF) :
    Integrable fun r => ‖freeDensityMatrix kF r‖ ^ 2 / ‖r‖ := by
  rcases hk.eq_or_lt with rfl | hk
  --> hk : 0 ≤ 0  ⊢ Integrable (fun r => ‖freeDensityMatrix 0 r‖ ^ 2 / ‖r‖) volume
  · simp [freeDensityMatrix]
  --> hk : 0 < kF
  · exact .of_integral_ne_zero (by rw [integral_freeDensityMatrix_sq_div hk.le]; /-> ⊢ kF ^ 4 / (4 * π ^ 3) ≠ 0 -/ positivity)

/-- The kinetic energy per volume of free electrons of one spin. -/
theorem integral_ball_kinetic (hk : 0 ≤ kF) :
    ((2 * π) ^ 3)⁻¹ • ∫ k : Space in ball 0 kF, ‖k‖ ^ 2 / 2 = kF ^ 5 / (20 * π ^ 2) := by
  rw [integral_div, integral_ball_comp_norm hk (· ^ 2)]
  --> ⊢ ((2 * π) ^ 3)⁻¹ • ((4 * π * ∫ (r : ℝ) in 0..kF, r ^ 2 * r ^ 2) / 2) = kF ^ 5 / (20 * π ^ 2)
  simp only [← pow_add, integral_pow, smul_eq_mul]
  --> ⊢ ((2 * π) ^ 3)⁻¹ * (4 * π * ((kF ^ (2 + 2 + 1) - 0 ^ (2 + 2 + 1)) / (↑(2 + 2) + 1)) / 2) = kF ^ 5 / (20 * π ^ 2)
  field

end Jellium

end Jellium.Upper.FermiBall

section Jellium.Upper.PlaneWaves

/-!
# Slater determinants of plane waves

For any sets `K true` and `K false` of occupied momenta, the Slater determinant of plane waves is a
periodic state. Its hole is the exchange hole `-∑ₛ |γₛ(r)|² / ρ`, where `γₛ` is the density matrix
of spin `s`.

This is the Hartree-Fock state, and also the sea on which the kicks act. A bijection `q` numbers the
occupied orbitals.

## Main statements

* `isPeriodicState_seaState` gives its pair density, by Löwdin's rule.
* `torusKinetic_seaState` gives its kinetic energy.
-/

open MeasureTheory Finset Real
open Complex (I)
open Matrix (vecCons)
open scoped Shortcuts RealInnerProductSpace ComplexConjugate

namespace Jellium

variable (e : Fin 3 → Space) (n : ℕ) {N M : ℕ} {K : Bool → Finset (Fin 3 → ℤ)}

/-- The plane wave `exp (i k · r)` whose momentum on the torus has the indices `j`. -/
noncomputable def torusWave (j : Fin 3 → ℤ) (r : Space) : ℂ :=
  Complex.exp (⟪torusMomentum e n j, r⟫ * I)

/-- The normalised plane wave with spin `s`. -/
noncomputable def waveOrbital (s : Bool) (j : Fin 3 → ℤ) (x : Electron) : ℂ :=
  (if s = x.2 then (√(n ^ 3 * cellVolume e) : ℂ)⁻¹ else 0) * torusWave e n j x.1

/-- The orbitals with spin `s` and momenta in `K s`, in the order given by `q`. -/
noncomputable def seaOrbital (q : Fin N ≃ Σ s, K s) (a : Fin N) : Electron → ℂ :=
  waveOrbital e n (q a).1 (q a).2

/-- The normalised Slater determinant of the occupied plane waves. -/
noncomputable def seaState (q : Fin N ≃ Σ s, K s) (z : Fin N → Electron) : ℂ :=
  (√N.factorial : ℂ)⁻¹ * slater (seaOrbital e n q) z

/-- The density matrix, at separation `r`, of the plane waves with momenta in `K`. -/
noncomputable def seaDensityMatrix (K : Finset (Fin 3 → ℤ)) (r : Space) : ℂ :=
  (n ^ 3 * cellVolume e)⁻¹ • ∑ j ∈ K, torusWave e n j r

variable {e n} (j j' : Fin 3 → ℤ) (r r' : Space)

@[simp]
theorem norm_torusWave : ‖torusWave e n j r‖ = 1 := Complex.norm_exp_ofReal_mul_I _

theorem torusWave_add : torusWave e n j (r + r') = torusWave e n j r * torusWave e n j r' := by
  simp [torusWave, inner_add_right, add_mul, Complex.exp_add]

theorem conj_torusWave : conj (torusWave e n j r) = torusWave e n j (-r) := by
  simp [torusWave, ← Complex.exp_conj]

theorem conj_torusWave_mul :
    conj (torusWave e n j r) * torusWave e n j' r = torusWave e n (j' - j) r := by
  simp [torusWave, ← Complex.exp_conj, ← Complex.exp_add, inner_sub_left, sub_mul, neg_add_eq_sub]

@[fun_prop]
theorem contDiff_torusWave : ContDiff ℝ (⊤ : ℕ∞) (torusWave e n j) :=
  ((Complex.ofRealCLM ∘L innerSL ℝ (torusMomentum e n j)).contDiff.mul contDiff_const).cexp

@[fun_prop]
theorem continuous_torusWave : Continuous (torusWave e n j) := (contDiff_torusWave j).continuous

theorem hasFDerivAt_torusWave :
    HasFDerivAt (torusWave e n j)
      (torusWave e n j r • I • Complex.ofRealCLM ∘L innerSL ℝ (torusMomentum e n j)) r :=
  ((Complex.ofRealCLM ∘L innerSL ℝ (torusMomentum e n j)).hasFDerivAt.mul_const I).cexp

theorem waveOrbital_mk (s s' : Bool) :
    waveOrbital e n s j (r, s') =
      (if s = s' then (√(n ^ 3 * cellVolume e) : ℂ)⁻¹ else 0) * torusWave e n j r := rfl

theorem contDiff_waveOrbital (s s' : Bool) :
    ContDiff ℝ (⊤ : ℕ∞) fun r => waveOrbital e n s j (r, s') :=
  (contDiff_const (c := if s = s' then _ else _)).mul (contDiff_torusWave j)

@[fun_prop]
theorem continuous_waveOrbital (s : Bool) : Continuous (waveOrbital e n s j) :=
  continuous_prod_of_discrete_right.2 fun s' => (contDiff_waveOrbital j s s').continuous

@[fun_prop]
theorem continuous_seaOrbital (q : Fin N ≃ Σ s, K s) (a : Fin N) :
    Continuous (seaOrbital e n q a) :=
  continuous_waveOrbital _ _

theorem integrable_seaOrbital_mul (q : Fin N ≃ Σ s, K s) (a b : Fin N) :
    Integrable (fun x => conj (seaOrbital e n q a x) * seaOrbital e n q b x)
      (electronMeasure (region e n)) :=
  integrable_electronMeasure (isCompact_region e n) (by fun_prop)

theorem sum_occupied {A : Type*} [AddCommMonoid A] (q : Fin N ≃ Σ s, K s)
    (F : Bool → (Fin 3 → ℤ) → A) : ∑ a, F (q a).1 (q a).2 = ∑ s, ∑ j ∈ K s, F s j := by
  rw [q.sum_comp fun p => F p.1 p.2, Fintype.sum_sigma]
  --> ⊢ ∑ x, ∑ y, F ⟨x, y⟩.fst ↑⟨x, y⟩.snd = ∑ s, ∑ j ∈ K s, F s j
  exact sum_congr rfl fun s _ => sum_coe_sort _ (F s)

/-- The Fermi sea is smooth and antisymmetric, with a definite polarisation. -/
theorem isFermionic_seaState (q : Fin N ≃ Σ s, K s) : IsFermionic #(K true) (seaState e n q) where
  smooth σ := by
    --> ⊢ ContDiff ℝ ↑⊤ fun x => seaState e n q (withSpin σ x)
    simp only [seaState, slater_eq_sum]
    --> ⊢ ContDiff ℝ ↑⊤ fun x => (↑√↑N.factorial)⁻¹ * ∑ σ_1, ↑↑(Equiv.Perm.sign σ_1) * ∏ i, seaOrbital e n q (σ_1 i) (withSpin σ x i)
    exact contDiff_const.mul <| .sum fun _ _ => contDiff_const.mul <| contDiff_prod fun i _ =>
      (contDiff_waveOrbital _ _ (σ i)).comp (contDiff_apply ℝ (fun _ => Space) i)
  antisymm σ z := by rw [seaState, slater_comp_perm, mul_left_comm, seaState]
  spin z hz := by
    --> ⊢ seaState e n q z = 0
    rw [seaState, slater_eq_sum]
    --> ⊢ (↑√↑N.factorial)⁻¹ * ∑ σ, ↑↑(Equiv.Perm.sign σ) * ∏ i, seaOrbital e n q (σ i) (z i) = 0
    refine mul_eq_zero_of_right _ (sum_eq_zero fun σ _ => mul_eq_zero_of_right _ ?_)
    --> σ : Equiv.Perm (Fin N);  x✝ : σ ∈ univ  ⊢ ∏ i, seaOrbital e n q (σ i) (z i) = 0
    contrapose! hz
    --> hz : ∏ i, seaOrbital e n q (σ i) (z i) ≠ 0  ⊢ #{i | (z i).2 = true} = #(K true)
    have h (i) : (z i).2 = (σ.trans q i).1 := by_contra fun h =>
      hz (prod_eq_zero (mem_univ i) (mul_eq_zero_of_left (ite_eq_right (Ne.symm h)) _))
    simp only [h, card_filter]
    --> ⊢ (∑ i, if ((Equiv.trans σ q) i).fst = true then 1 else 0) = #(K true)
    exact (sum_occupied (σ.trans q) fun s _ => if s then 1 else 0).trans (by simp)

/-- The integral of the square of a function that is divided by `√c`. -/
private theorem integral_norm_sq_of_conj_mul {X : Type*} [MeasurableSpace X] {μ : Measure X}
    {f : X → ℂ} {a : ℂ} (h : ∫ x, conj (f x) * f x ∂μ = a) (c : ℕ) :
    (∫ x, ‖(√c : ℂ)⁻¹ * f x‖ ^ 2 ∂μ : ℝ) = a / c := by
  simp only [Complex.conj_mul', ← Complex.ofReal_pow, integral_complex_ofReal] at h
  --> h : ↑(∫ (x : X), ‖f x‖ ^ 2 ∂μ) = a
  simp [mul_pow, integral_const_mul, h, div_eq_inv_mul]

variable (he : 0 < cellVolume e)
include he

/-! ### Orthonormality -/

theorem conj_waveOrbital_mul (s s' : Bool) (x y : Electron) :
    conj (waveOrbital e n s j x) * waveOrbital e n s' j' y =
      (if s = x.2 ∧ s' = y.2 then (n ^ 3 * cellVolume e)⁻¹ else 0) •
        (conj (torusWave e n j x.1) * torusWave e n j' y.1) := by
  rw [waveOrbital, waveOrbital, map_mul, mul_mul_mul_comm, Complex.real_smul]
  --> ⊢ ((starRingEnd ℂ) (if s = x.2 then (↑√(↑n ^ 3 * cellVolume e))⁻¹ else 0) * if s' = y.2 then (↑√(↑n ^ 3 * cellVolume e))⁻¹ else 0) * … = ↑(if s = x.2 ∧ s' = y.2 then (↑n ^ 3 * cellVolume e)⁻¹ else 0) * ((starRingEnd ℂ) (torusWave e n j x.1) * torusWave e n j' y.1)
  congr 1
  --> ⊢ ((starRingEnd ℂ) (if s = x.2 then (↑√(↑n ^ 3 * cellVolume e))⁻¹ else 0) * if s' = y.2 then (↑√(↑n ^ 3 * cellVolume e))⁻¹ else 0) = ↑(if s = x.2 ∧ s' = y.2 then (↑n ^ 3 * cellVolume e)⁻¹ else 0)
  conv_rhs => rw [← mul_self_sqrt (x := n ^ 3 * cellVolume e) (by positivity)]
  --> ⊢ … = ↑(if s = x.2 ∧ s' = y.2 then (√(↑n ^ 3 * cellVolume e) * √(↑n ^ 3 * cellVolume e))⁻¹ else 0)
  by_cases h : s = x.2 <;> by_cases h' : s' = y.2 <;> simp [h, h']

/-- The kernel of the projection onto the occupied orbitals. -/
theorem sum_conj_seaOrbital_mul (q : Fin N ≃ Σ s, K s) (x y : Electron) :
    ∑ a, conj (seaOrbital e n q a y) * seaOrbital e n q a x =
      if x.2 = y.2 then seaDensityMatrix e n (K x.2) (x.1 - y.1) else 0 := by
  refine (sum_occupied q fun s j => conj (waveOrbital e n s j y) * waveOrbital e n s j x).trans ?_
  --> ⊢ ∑ s, ∑ j ∈ K s, (starRingEnd ℂ) (waveOrbital e n s j y) * waveOrbital e n s j x = …
  simp only [conj_waveOrbital_mul _ _ he, conj_torusWave, ← torusWave_add, neg_add_eq_sub,
    ← smul_sum, seaDensityMatrix]
  --> ⊢ ∑ x_1, (if x_1 = y.2 ∧ x_1 = x.2 then (↑n ^ 3 * cellVolume e)⁻¹ else 0) • ∑ x_2 ∈ K x_1, torusWave e n x_2 (x.1 - y.1) = if x.2 = y.2 then (↑n ^ 3 * cellVolume e)⁻¹ • ∑ j ∈ K x.2, torusWave e n j (x.1 - y.1) else 0
  cases x.2 <;> cases y.2 <;> simp

theorem inner_torusMomentum_sum (t : Fin 3 → ℝ) :
    ⟪torusMomentum e n j, ∑ k, t k • e k⟫ = ∑ k, 2 * π / n * j k * t k := by
  simp only [torusMomentum, latticeVector_apply, sum_inner, real_inner_smul_left,
    inner_dualEdge_sum he]

variable (hn : 0 < n)
include hn

/-- Plane waves with momenta in the dual lattice are periodic. -/
theorem periodic_torusWave : IsLatticePeriodic e n (torusWave e n j) := fun m r => by
  --> ⊢ torusWave e n j (r + (latticeVector e ↑n) m) = torusWave e n j r
  have h (k) : 2 * π / n * j k * (n * m k) = j k * m k * (2 * π) := by field
  rw [torusWave_add, latticeVector_apply, torusWave.eq_1 _ _ _ (∑ _, _),
    inner_torusMomentum_sum j he, (Complex.exp_eq_one_iff).2 ⟨∑ k, j k * m k, ?_⟩, mul_one]
  --> ⊢ ↑(∑ k, 2 * π / ↑n * ↑(j k) * (↑n * ↑(m k))) * I = ↑(∑ k, j k * m k) * (2 * ↑π * I)
  simp only [h, ← sum_mul]
  --> ⊢ ↑((∑ i, ↑(j i) * ↑(m i)) * (2 * π)) * I = ↑(∑ k, j k * m k) * (2 * ↑π * I)
  simp [mul_assoc]

/-- A plane wave integrates to zero, because a translation changes its sign. -/
theorem integral_torusWave :
    ∫ r in region e n, torusWave e n j r = (if j = 0 then n ^ 3 * cellVolume e else 0 : ℝ) := by
  split_ifs with hj
  --> hj : j = 0  ⊢ ∫ (r : Space) in region e n, torusWave e n j r = ↑(↑n ^ 3 * cellVolume e)
  · simp [hj, torusWave, volume_real_region n he]
  --> hj : ¬j = 0  ⊢ ∫ (r : Space) in region e n, torusWave e n j r = ↑0
  obtain ⟨k, hk : j k ≠ 0⟩ := Function.ne_iff.1 hj
  --> k : Fin 3;  hk : j k ≠ 0
  obtain ⟨a, ha⟩ : ∃ a, ⟪torusMomentum e n j, a⟫ = π :=
    ⟨_, (inner_torusMomentum_sum j he (Pi.single k (n / (2 * j k)))).trans
      (by rw [Fintype.sum_eq_single k fun _ h => by simp [h], Pi.single_eq_same]; /-> ⊢ 2 * π / ↑n * ↑(j k) * (↑n / (2 * ↑(j k))) = π -/ field)⟩
  simpa [torusWave_add, torusWave.eq_1 e n j a, ha, integral_neg, neg_eq_self] using
    (periodic_torusWave j he hn).setIntegral_comp_add he (continuous_torusWave j) hn a

theorem integral_conj_waveOrbital_mul (s s' : Bool) :
    ∫ x, conj (waveOrbital e n s j x) * waveOrbital e n s' j' x ∂electronMeasure (region e n) =
      if s = s' ∧ j = j' then 1 else 0 := by
  rw [integral_electronMeasure (isCompact_region e n) (by fun_prop)]
  --> ⊢ ∑ s_1, ∫ (r : Space) in region e n, (starRingEnd ℂ) (waveOrbital e n s j (r, s_1)) * waveOrbital e n s' j' (r, s_1) = if s = s' ∧ j = j' then 1 else 0
  simp only [conj_waveOrbital_mul _ _ he, conj_torusWave_mul]
  --> ⊢ ∑ x, ∫ (r : Space) in region e n, (if s = x ∧ s' = x then (↑n ^ 3 * cellVolume e)⁻¹ else 0) • torusWave e n (j' - j) r = if s = s' ∧ j = j' then 1 else 0
  by_cases hj : j = j' <;> cases s <;> cases s' <;>
    simp [hj, integral_const_mul, integral_torusWave _ he hn, sub_eq_zero, eq_comm (a := j'),
      mul_assoc, hn.ne', he.ne']

/-- The occupied orbitals are orthonormal. -/
theorem overlapMatrix_seaOrbital (q : Fin N ≃ Σ s, K s) :
    overlapMatrix (electronMeasure (region e n)) (seaOrbital e n q) (seaOrbital e n q) = 1 := by
  ext a b
  --> a b : Fin N
  --> ⊢ overlapMatrix (electronMeasure (region e n)) (seaOrbital e n q) (seaOrbital e n q) a b = 1 a b
  exact (integral_conj_waveOrbital_mul _ _ he hn _ _).trans
    (if_congr (Sigma.subtype_ext_iff.symm.trans q.apply_eq_iff_eq) rfl rfl)

/-! ### The hole and the kinetic energy -/

/-- A Slater determinant of plane waves is a periodic state, with the exchange hole. -/
theorem isPeriodicState_seaState (q : Fin (M + 2) ≃ Σ s, K s) (hM : M + 2 = n ^ 3) :
    IsPeriodicState e n #(K true) (seaState e n q)
      fun r => -cellVolume e * ∑ s, ‖seaDensityMatrix e n (K s) r‖ ^ 2 where
  toIsFermionic := isFermionic_seaState q
  card := hM
  periodic σ m x := by
    --> ⊢ (fun x => seaState e n q (withSpin σ x)) (x + fun i => (latticeVector e ↑n) (m i)) = (fun x => seaState e n q (withSpin σ x)) x
    simp only [seaState, slater, seaOrbital, waveOrbital, withSpin, Pi.add_apply,
      periodic_torusWave _ he hn _]
    --> ⊢ (↑√↑(M + 2).factorial)⁻¹ * (Matrix.of fun i a => (if (q a).fst = σ i then (↑√(↑n ^ 3 * cellVolume e))⁻¹ else 0) * torusWave e n (↑(q a).snd) (x i)).det = (↑√↑(M + 2).factorial)⁻¹ * (Matrix.of fun i a => (if (q a).fst = σ i then (↑√(↑n ^ 3 * cellVolume e))⁻¹ else 0) * torusWave e n (↑(q a).snd) (x i)).det
    rfl
  normalised := Complex.ofReal_injective <|
    (integral_norm_sq_of_conj_mul (andreief (integrable_seaOrbital_mul q)).2 _).trans <| by
      --> ⊢ ↑(Fintype.card (Fin (M + 2))).factorial * (overlapMatrix (electronMeasure (region e n)) (seaOrbital e n q) (seaOrbital e n q)).det / ↑(M + 2).factorial = ↑1
      simp [overlapMatrix_seaOrbital he hn, Nat.factorial_ne_zero]
  -- Andréief's identity, with two electrons held fixed.
  pairDensity x y := by
    --> ⊢ torusPairDensity e n (seaState e n q) x y = 1 / cellVolume e * (1 / cellVolume e + -cellVolume e * ∑ s, ‖seaDensityMatrix e n (K s) (x - y)‖ ^ 2)
    have hV : (cellVolume e : ℂ) ≠ 0 := mod_cast he.ne'
    have hconj (s) :
        seaDensityMatrix e n (K s) (y - x) = conj (seaDensityMatrix e n (K s) (x - y)) := by
      simp [seaDensityMatrix, conj_torusWave]
    have hρ : ∑ s, seaDensityMatrix e n (K s) 0 = 1 / cellVolume e := by
      simp only [seaDensityMatrix, ← smul_sum, ← sum_occupied q]
      --> ⊢ (↑n ^ 3 * cellVolume e)⁻¹ • ∑ a, torusWave e n (↑(q a).snd) 0 = 1 / ↑(cellVolume e)
      simp [torusWave, hM, hn.ne']
    rw [Fintype.sum_bool, ← eq_sub_iff_add_eq] at hρ
    --> hρ : seaDensityMatrix e n (K true) 0 = 1 / ↑(cellVolume e) - seaDensityMatrix e n (K false) 0
    apply Complex.ofReal_injective
    --> ⊢ ↑(torusPairDensity e n (seaState e n q) x y) = ↑(1 / cellVolume e * …)
    simp only [torusPairDensity, seaState]
    --> ⊢ ↑((↑M + 2) * (↑M + 1) * ∑ s, ∑ s', ∫ (z : Fin M → Electron), ‖(↑√↑(M + 2).factorial)⁻¹ * slater (seaOrbital e n q) (vecCons (x, s) (vecCons (y, s') z))‖ ^ 2 ∂configMeasure (region e n)) = …
    push_cast
    --> ⊢ (↑M + 2) * (↑M + 1) * ∑ x_1, ∑ i, ↑(∫ (z : Fin M → Electron), ‖(↑√↑(M + 2).factorial)⁻¹ * slater (seaOrbital e n q) (vecCons (x, x_1) (vecCons (y, i) z))‖ ^ 2 ∂configMeasure (region e n)) = 1 / ↑(cellVolume e) * (1 / ↑(cellVolume e) + -↑(cellVolume e) * ∑ x_1, ↑‖seaDensityMatrix e n (K x_1) (x - y)‖ ^ 2)
    simp only [integral_norm_sq_of_conj_mul (andreief_two (integrable_seaOrbital_mul q) _ _ _ _),
      overlapMatrix_seaOrbital he hn, borderedDet_one, dotProduct, mul_comm _ (conj _),
      sum_conj_seaOrbital_mul he]
    --> ⊢ (↑M + 2) * (↑M + 1) * ∑ x_1, ∑ x_2, ↑M.factorial * (Matrix.of fun i j => if (![(x, x_1), (y, x_2)] i).2 = (![(x, x_1), (y, x_2)] j).2 then seaDensityMatrix e n (K (![(x, x_1), (y, x_2)] i).2) ((![(x, x_1), (y, x_2)] i).1 - (![(x, x_1), (y, x_2)] j).1) else 0).det / ↑(M + 2).factorial = …
    simp only [Matrix.det_fin_two, Matrix.of_apply, Matrix.cons_val_zero, Matrix.cons_val_one,
      sub_self, hconj, Fintype.sum_bool, hρ, ← Complex.conj_mul', Nat.factorial_succ, reduceIte,
      reduceCtorEq, Nat.cast_mul]
    have h₂ : ((M + 1 + 1 : ℕ) : ℂ) ≠ 0 := Nat.cast_ne_zero.2 (by omega)
    field_simp [M.factorial_ne_zero]
    push_cast
    ring

/-- The mean square of a derivative of the determinant with respect to the first electron. -/
theorem integral_fderiv_seaState_sq (q : Fin (M + 1) ≃ Σ s, K s) (x : Electron) (v : Space) :
    let D z := ‖fderiv ℝ (fun r => seaState e n q (vecCons (r, x.2) z)) x.1 v‖ ^ 2
    Continuous D ∧ ∫ z, D z ∂configMeasure (region e n) =
      (∑ j ∈ K x.2, ⟪torusMomentum e n j, v⟫ ^ 2) / ((M + 1) * (n ^ 3 * cellVolume e)) := by
  let u (s j) := I * ⟪torusMomentum e n j, v⟫ * waveOrbital e n s j x
  -- Expand along the row of the first electron. The cofactors are orthogonal.
  have hd (z) : fderiv ℝ (fun r => seaState e n q (vecCons (r, x.2) z)) x.1 v =
      (√(M + 1).factorial : ℂ)⁻¹ *
        ∑ a, (-1) ^ a.val * u (q a).1 (q a).2 * slater (seaOrbital e n q ∘ a.succAbove) z := by
    simp only [seaState, slater_vecCons, seaOrbital, waveOrbital_mk]
    --> ⊢ (fderiv ℝ (fun r => (↑√↑(M + 1).factorial)⁻¹ * ∑ a, (-1) ^ ↑a * ((if (q a).fst = x.2 then (↑√(↑n ^ 3 * cellVolume e))⁻¹ else 0) * torusWave e n (↑(q a).snd) r) * …) x.1) v = (↑√↑(M + 1).factorial)⁻¹ * ∑ a, (-1) ^ ↑a * u (q a).fst ↑(q a).snd * slater (seaOrbital e n q ∘ a.succAbove) z
    refine (DFunLike.congr_fun (HasFDerivAt.fderiv <|
      .const_mul (.fun_sum fun a _ =>
        (((hasFDerivAt_torusWave (q a).2 x.1).const_mul _).const_mul _).mul_const _) _) v).trans ?_
    --> ⊢ ((↑√↑(M + 1).factorial)⁻¹ • ∑ i, slater (seaOrbital e n q ∘ i.succAbove) z • (-1) ^ ↑i • (if (q i).fst = x.2 then (↑√(↑n ^ 3 * cellVolume e))⁻¹ else 0) • torusWave e n (↑(q i).snd) x.1 • I • Complex.ofRealCLM ∘SL (innerSL ℝ) ((torusMomentum e n) ↑(q i).snd)) v = …
    simp only [smul_apply, _root_.sum_apply, smul_eq_mul, ContinuousLinearMap.comp_apply,
      innerSL_apply_apply, Complex.ofRealCLM_apply, u, waveOrbital]
    exact congrArg _ (sum_congr rfl fun a _ => by ring)
  have hu (s j) : u s j * conj (u s j) =
      if s = x.2 then (⟪torusMomentum e n j, v⟫ ^ 2 / (n ^ 3 * cellVolume e) : ℂ) else 0 := by
    rw [mul_comm, map_mul, mul_mul_mul_comm, conj_waveOrbital_mul _ _ he]
    --> ⊢ (starRingEnd ℂ) (I * ↑⟪(torusMomentum e n) j, v⟫) * (I * ↑⟪(torusMomentum e n) j, v⟫) * (if s = x.2 ∧ s = x.2 then (↑n ^ 3 * cellVolume e)⁻¹ else 0) • ((starRingEnd ℂ) (torusWave e n j x.1) * torusWave e n j x.1) = …
    simp only [Complex.conj_mul', ← Complex.ofReal_pow]
    --> ⊢ ↑(‖I * ↑⟪(torusMomentum e n) j, v⟫‖ ^ 2) * … • ↑(‖torusWave e n j x.1‖ ^ 2) = if s = x.2 then ↑(⟪(torusMomentum e n) j, v⟫ ^ 2) / (↑n ^ 3 * ↑(cellVolume e)) else 0
    simp [div_eq_mul_inv]
  have (a : Fin (M + 1)) : Continuous (slater (seaOrbital e n q ∘ a.succAbove)) :=
    continuous_slater fun _ => continuous_seaOrbital q _
  simp only [hd]
  -- Andréief's identity leaves a sum over the occupied orbitals.
  --> ⊢ (Continuous fun z => ‖(↑√↑(M + 1).factorial)⁻¹ * ∑ a, (-1) ^ ↑a * u (q a).fst ↑(q a).snd * slater (seaOrbital e n q ∘ a.succAbove) z‖ ^ 2) ∧ ∫ (z : Fin M → Electron), ‖(↑√↑(M + 1).factorial)⁻¹ * ∑ a, (-1) ^ ↑a * u (q a).fst ↑(q a).snd * slater (seaOrbital e n q ∘ a.succAbove) z‖ ^ 2 ∂configMeasure (region e n) = …
  refine ⟨by fun_prop, Complex.ofReal_injective ?_⟩
  --> ⊢ ↑(∫ (z : Fin M → Electron), … ∂configMeasure (region e n)) = ↑(… / …)
  rw [integral_norm_sq_of_conj_mul (andreief_cofactor (integrable_seaOrbital_mul q) _ _),
    overlapMatrix_seaOrbital he hn, borderedDet_one, Matrix.det_fin_one]
  --> ⊢ ↑M.factorial * Matrix.of (fun i j => ![fun a => u (q a).fst ↑(q a).snd] i ⬝ᵥ ![fun a => (starRingEnd ℂ) (u (q a).fst ↑(q a).snd)] j) 0 0 / ↑(M + 1).factorial = …
  simp only [Matrix.of_apply, Matrix.cons_val_zero, dotProduct]
  --> ⊢ (↑M.factorial * ∑ i, u (q i).fst ↑(q i).snd * (starRingEnd ℂ) (u (q i).fst ↑(q i).snd)) / ↑(M + 1).factorial = …
  rw [sum_occupied q fun s j => u s j * conj (u s j)]
  --> ⊢ (↑M.factorial * ∑ s, ∑ j ∈ K s, u s j * (starRingEnd ℂ) (u s j)) / ↑(M + 1).factorial = …
  simp only [hu, sum_ite_irrel, sum_const_zero, Fintype.sum_ite_eq', ← sum_div, Nat.factorial_succ]
  --> ⊢ ↑M.factorial * ((∑ i ∈ K x.2, ↑⟪(torusMomentum e n) i, v⟫ ^ 2) / (↑n ^ 3 * ↑(cellVolume e))) / ↑((M + 1) * M.factorial) = …
  push_cast
  --> ⊢ … / ((↑M + 1) * ↑M.factorial) = (∑ i ∈ K x.2, ↑⟪(torusMomentum e n) i, v⟫ ^ 2) / ((↑M + 1) * (↑n ^ 3 * ↑(cellVolume e)))
  field [M.factorial_ne_zero]

/-- The kinetic energy of a Slater determinant of plane waves. -/
theorem torusKinetic_seaState (q : Fin (M + 1) ≃ Σ s, K s) :
    torusKinetic e n (seaState e n q) =
      (∑ s, ∑ j ∈ K s, ‖torusMomentum e n j‖ ^ 2 / 2) / (M + 1) := by
  have hΩ := isCompact_region e n
  --> hΩ : IsCompact (region e n)
  choose hc hD using integral_fderiv_seaState_sq he hn q
  --> hc : ∀ (x : Electron) (v : Space), Continuous fun z => ‖(fderiv ℝ (fun r => seaState e n q (vecCons (r, x.2) z)) x.1) v‖ ^ 2
  --> hD : ∀ (x : Electron) (v : Space), ∫ (z : Fin M → Electron), (fun z => ‖(fderiv ℝ (fun r => seaState e n q (vecCons (r, x.2) z)) x.1) v‖ ^ 2) z ∂configMeasure (region e n) = (∑ j ∈ K x.2, ⟪(torusMomentum e n) j, v⟫ ^ 2) / ((↑M + 1) * (↑n ^ 3 * cellVolume e))
  let T (s) := (∑ j ∈ K s, ‖torusMomentum e n j‖ ^ 2 / 2) / ((M + 1) * (n ^ 3 * cellVolume e))
  -- Once we integrate over the others, the first electron's kinetic density depends only on its
  -- spin.
  have h (x) : ∫ z, kineticDensity (seaState e n q) 0 (vecCons x z) ∂configMeasure (region e n) =
      T x.2 := by
    simp only [kineticDensity_vecCons, gradientSq, integral_const_mul]
    --> ⊢ 1 / 2 * ∫ (a : Fin M → Electron), ∑ k, ‖(fderiv ℝ (fun r => seaState e n q (vecCons (r, x.2) a)) x.1) (EuclideanSpace.single k 1)‖ ^ 2 ∂configMeasure (region e n) = T x.2
    rw [integral_finsetSum _ fun k _ => integrable_configMeasure hΩ (hc x _)]
    --> ⊢ 1 / 2 * ∑ i, ∫ (a : Fin M → Electron), ‖… (EuclideanSpace.single i 1)‖ ^ 2 ∂configMeasure (region e n) = T x.2
    simp only [hD, T, EuclideanSpace.real_norm_sq_eq, ← sum_div, EuclideanSpace.inner_single_right,
      one_mul, conj_trivial]
    --> ⊢ 1 / 2 * ((∑ i, ∑ x ∈ K x.2, ((torusMomentum e n) x).ofLp i ^ 2) / ((↑M + 1) * (↑n ^ 3 * cellVolume e))) = (∑ i ∈ K x.2, ∑ x, ((torusMomentum e n) i).ofLp x ^ 2) / 2 / ((↑M + 1) * (↑n ^ 3 * cellVolume e))
    rw [sum_comm]
    --> ⊢ 1 / 2 * ((∑ y ∈ K x.2, ∑ x, ((torusMomentum e n) y).ofLp x ^ 2) / …) = …
    ring
  rw [torusKinetic, integral_eq_integral_vecCons
      (integrable_configMeasure hΩ ((isFermionic_seaState q).continuous_kineticDensity 0)),
    funext h, integral_electronMeasure hΩ (by fun_prop)]
  --> ⊢ ∑ s, ∫ (r : Space) in region e n, T (r, s).2 = (∑ s, ∑ j ∈ K s, ‖(torusMomentum e n) j‖ ^ 2 / 2) / (↑M + 1)
  simp only [setIntegral_const, volume_real_region n he, Fintype.sum_bool, T, smul_eq_mul, field]

end Jellium

end Jellium.Upper.PlaneWaves

section Jellium.Upper.HartreeFock

/-!
# The Hartree-Fock upper bound

Filling a Fermi sea for each spin gives periodic states whose kinetic energies and exchange holes
tend to those of free electrons. So the Hartree-Fock energy is an upper bound, for every cell and
every polarisation.

This is the simplest use of `not_isLowerBound_of_periodic`.

## Main statement

* `not_isLowerBound_hartreeFock`: the unpolarised gas has at most the energy
  `3 kF² / 10 - 3 kF / (4 π)`.
-/

open MeasureTheory Filter Topology Finset Real
open scoped Shortcuts

namespace Jellium

/-- How many of `N` electrons have spin `s` in the unpolarised gas. -/
def halfCount (s : Bool) (N : ℕ) : ℕ := bif s then N / 2 else N - N / 2

theorem sum_halfCount (N : ℕ) : ∑ s, halfCount s N = N := by simp [halfCount, Nat.div_le_self]

/-- In the limit, each spin has half of the density. -/
theorem tendsto_halfCount (s : Bool) (V : ℝ) :
    Tendsto (fun n : ℕ => halfCount s (n ^ 3) / (n ^ 3 * V)) atTop (𝓝 (2⁻¹ / V)) := by
  have hhalf : Tendsto (fun N : ℕ => (N / 2 : ℕ) / (N : ℝ)) atTop (𝓝 2⁻¹) := by
    simpa [Function.comp_def, inv_mul_eq_div, Nat.floor_div_ofNat] using
      (tendsto_nat_floor_mul_div_atTop (a := (2⁻¹ : ℝ)) (by simp)).comp tendsto_natCast_atTop_atTop
  have h : Tendsto (fun N => halfCount s N / (N : ℝ)) atTop (𝓝 2⁻¹) := by
    cases s
    --> ⊢ Tendsto (fun N => ↑(halfCount false N) / ↑N) atTop (𝓝 2⁻¹)
    · rw [show (2⁻¹ : ℝ) = 1 - 2⁻¹ by norm_num]
      --> ⊢ Tendsto (fun N => ↑(halfCount false N) / ↑N) atTop (𝓝 (1 - 2⁻¹))
      exact (hhalf.const_sub 1).congr' ((eventually_ne_atTop 0).mono fun N hN => by
        --> N : ℕ;  hN : N ≠ 0  ⊢ 1 - ↑(N / 2) / ↑N = (fun N => ↑(halfCount false N) / ↑N) N
        simp [halfCount, Nat.div_le_self, sub_div, hN])
    --> ⊢ Tendsto (fun N => ↑(halfCount true N) / ↑N) atTop (𝓝 2⁻¹)
    · exact hhalf
  simpa [div_div] using (h.comp (tendsto_pow_atTop three_ne_zero)).div_const V

variable {e : Fin 3 → Space} (he : 0 < cellVolume e) {b kF : ℝ}
include he

/-- Any choice of `n ^ 3` plane waves gives a periodic state. -/
theorem hasPeriodicState_sea {n : ℕ} (hn : 2 ≤ n) {K : Bool → Finset (Fin 3 → ℤ)}
    (hK : ∑ s, #(K s) = n ^ 3) :
    HasPeriodicState e n #(K true)
      (cellVolume e * ∑ s, (n ^ 3 * cellVolume e)⁻¹ • ∑ j ∈ K s, ‖torusMomentum e n j‖ ^ 2 / 2)
      fun r => -cellVolume e * ∑ s, ‖seaDensityMatrix e n (K s) r‖ ^ 2 := by
  obtain ⟨M, hM⟩ := Nat.exists_eq_add_of_le' (hn.trans (Nat.le_self_pow three_ne_zero n))
  --> M : ℕ;  hM : n ^ 3 = M + 2
  have q : Fin (M + 2) ≃ Σ s, K s := Fintype.equivOfCardEq <| by
    --> ⊢ Fintype.card (Fin (M + 2)) = Fintype.card ((s : Bool) × ↥(K s))
    simp only [Fintype.card_fin, Fintype.card_sigma, Fintype.card_coe, hK, hM]
  have hΨ := isPeriodicState_seaState he (by omega) q hM.symm
  --> hΨ : IsPeriodicState e n (#(K true)) (seaState e n q) fun r => -cellVolume e * ∑ s, ‖seaDensityMatrix e n (K s) r‖ ^ 2
  refine hΨ.hasPeriodicState he ((torusKinetic_seaState he (by omega) q).trans_le (le_of_eq ?_))
  --> ⊢ (∑ s, …) / (↑(M + 1) + 1) = cellVolume e * ∑ s, (↑n ^ 3 * cellVolume e)⁻¹ • ∑ j ∈ K s, ‖(torusMomentum e n) j‖ ^ 2 / 2
  rw [← smul_sum, show (n : ℝ) ^ 3 = M + 2 from mod_cast hM, smul_eq_mul, Nat.cast_succ]
  --> ⊢ … / (↑M + 1 + 1) = cellVolume e * (((↑M + 2) * cellVolume e)⁻¹ * ∑ x, ∑ j ∈ K x, ‖(torusMomentum e n) j‖ ^ 2 / 2)
  field

/-- The density matrix on the torus tends to that of the infinite sea. -/
theorem FillsBall.tendsto_seaDensityMatrix {n : ℕ → ℕ} {K : ℕ → Finset (Fin 3 → ℤ)}
    (hK : FillsBall (fun m => torusMomentum e (n m)) K kF) (hn : Tendsto n atTop atTop)
    (r : Space) :
    Tendsto (fun m => seaDensityMatrix e (n m) (K m) r) atTop (𝓝 (freeDensityMatrix kF r)) :=
  hK.tendsto_sum_torusMomentum he hn (F := fun k => Complex.exp (inner ℝ k r * Complex.I))
    (by fun_prop)

/-- **The Hartree-Fock bound**, when `M s n` of the `n ^ 3` electrons have spin `s`, and their
Fermi momentum is `k s`. -/
theorem not_isLowerBound_hartreeFock_polarised {M : Bool → ℕ → ℕ} {k : Bool → ℝ}
    (hk : ∀ s, 0 ≤ k s) (hM : ∀ᶠ n in atTop, ∑ s, M s n = n ^ 3)
    (hρ : ∀ s, Tendsto (fun n => M s n / (n ^ 3 * cellVolume e)) atTop (𝓝 (k s ^ 3 / (6 * π ^ 2))))
    (hb : cellVolume e * ∑ s, (k s ^ 5 / (20 * π ^ 2) - k s ^ 4 / (8 * π ^ 3)) < b) :
    ¬IsLowerBound e (M true) b := by
  choose! K hK hcard using fun s n (hn : 0 < n) => exists_isFermiSea he hn (M s n)
  --> K : Bool → ℕ → Finset (Fin 3 → ℤ)
  --> hK : ∀ (s : Bool) (n : ℕ), 0 < n → IsFermiSea (⇑(torusMomentum e n)) (K s n)
  --> hcard : ∀ (s : Bool) (n : ℕ), 0 < n → #(K s n) = M s n
  have hfill (s) := fillsBall_of_isFermiSea he tendsto_id (hk s)
    ((eventually_gt_atTop 0).mono (hK s))
    ((hρ s).congr' ((eventually_gt_atTop 0).mono fun n hn => by simp [hcard s n hn]))
  -- An exchange hole has no positive part.
  --> hfill : ∀ (s : Bool), FillsBall (fun m => ⇑(torusMomentum e (id m))) (K s) (k s)
  have hneg (n r) : -cellVolume e * ∑ s, ‖seaDensityMatrix e n (K s n) r‖ ^ 2 ≤ 0 :=
    mul_nonpos_of_nonpos_of_nonneg (by linarith) (by positivity)
  -- The kinetic energy and the density matrices are Riemann sums.
  have ht := (tendsto_finsetSum univ fun s _ =>
    (hfill s).tendsto_sum_torusMomentum he tendsto_id (F := (‖·‖ ^ 2 / 2)) (by fun_prop)).const_mul
    (cellVolume e)
  --> ht : Tendsto (fun x => cellVolume e * ∑ c, (↑(id x) ^ 3 * cellVolume e)⁻¹ • ∑ j ∈ K c x, ‖(torusMomentum e (id x)) j‖ ^ 2 / 2) atTop (𝓝 (cellVolume e * ∑ c, ((2 * π) ^ 3)⁻¹ • ∫ (k : Space) in Metric.ball 0 (k c), ‖k‖ ^ 2 / 2))
  have hh (r) := (tendsto_finsetSum univ fun s _ =>
    ((hfill s).tendsto_seaDensityMatrix he tendsto_id r).norm.pow 2).const_mul (-cellVolume e)
  --> hh : ∀ (r : Space), Tendsto (fun x => -cellVolume e * ∑ c, ‖seaDensityMatrix e (id x) (K c x) r‖ ^ 2) atTop (𝓝 (-cellVolume e * ∑ c, ‖freeDensityMatrix (k c) r‖ ^ 2))
  have hi (s) (_ : s ∈ univ) := integrable_freeDensityMatrix_sq_div (hk s)
  --> hi : ∀ s ∈ univ, Integrable (fun r => ‖freeDensityMatrix (k s) r‖ ^ 2 / ‖r‖) volume
  refine not_isLowerBound_of_periodic he (C := 0) tendsto_id ?_ (.of_forall hneg)
    (.of_forall fun n => integral_nonpos fun r => max_le (hneg n r) le_rfl) ht (.of_forall hh) ?_
    (hb.trans_eq' ?_)
  --> ⊢ ∀ᶠ (m : ℕ) in atTop, HasPeriodicState e (id m) (M true (id m)) (cellVolume e * ∑ c, (↑(id m) ^ 3 * cellVolume e)⁻¹ • ∑ j ∈ K c m, ‖(torusMomentum e (id m)) j‖ ^ 2 / 2) fun r => -cellVolume e * ∑ s, ‖seaDensityMatrix e m (K s m) r‖ ^ 2
  · filter_upwards [hM, eventually_ge_atTop 2] with n hM hn
    --> n : ℕ;  hM : ∑ s, M s n = n ^ 3;  hn : 2 ≤ n
    --> ⊢ HasPeriodicState e (id n) (M true (id n)) (cellVolume e * ∑ c, (↑(id n) ^ 3 * cellVolume e)⁻¹ • ∑ j ∈ K c n, ‖(torusMomentum e (id n)) j‖ ^ 2 / 2) fun r => -cellVolume e * ∑ s, ‖seaDensityMatrix e n (K s n) r‖ ^ 2
    simp only [id, ← hcard _ n (by omega)] at hM ⊢
    --> hM : ∑ x, #(K x n) = n ^ 3
    --> ⊢ HasPeriodicState e n (#(K true n)) (cellVolume e * ∑ x, (↑n ^ 3 * cellVolume e)⁻¹ • ∑ x ∈ K x n, ‖(torusMomentum e n) x‖ ^ 2 / 2) …
    exact hasPeriodicState_sea he hn hM
  --> ⊢ Integrable (fun r => (-cellVolume e * ∑ c, ‖freeDensityMatrix (k c) r‖ ^ 2) / ‖r‖) volume
  · simpa only [mul_div_assoc, sum_div] using (integrable_finsetSum _ hi).const_mul _
  --> ⊢ cellVolume e * ∑ s, (k s ^ 5 / (20 * π ^ 2) - k s ^ 4 / (8 * π ^ 3)) = (cellVolume e * ∑ c, ((2 * π) ^ 3)⁻¹ • ∫ (k : Space) in Metric.ball 0 (k c), ‖k‖ ^ 2 / 2) + (∫ (r : Space), (-cellVolume e * ∑ c, ‖freeDensityMatrix (k c) r‖ ^ 2) / ‖r‖) / 2
  · simp only [mul_div_assoc, sum_div, integral_const_mul, integral_finsetSum _ hi]
    --> ⊢ … = … + -cellVolume e * ∑ i, (∫ (a : Space), ‖freeDensityMatrix (k i) a‖ ^ 2 / ‖a‖) / 2
    simp only [integral_ball_kinetic (hk _), integral_freeDensityMatrix_sq_div (hk _),
      Fintype.sum_bool]
    --> ⊢ cellVolume e * (k true ^ 5 / (20 * π ^ 2) - k true ^ 4 / (8 * π ^ 3) + (k false ^ 5 / (20 * π ^ 2) - k false ^ 4 / (8 * π ^ 3))) = cellVolume e * (k true ^ 5 / (20 * π ^ 2) + k false ^ 5 / (20 * π ^ 2)) + -cellVolume e * (k true ^ 4 / (4 * π ^ 3) / 2 + k false ^ 4 / (4 * π ^ 3) / 2)
    ring

/-- **The Hartree-Fock bound** for unpolarised jellium with Fermi momentum `kF`. -/
theorem not_isLowerBound_hartreeFock (hkF : kF ^ 3 = 3 * π ^ 2 / cellVolume e)
    (hb : 3 / 10 * kF ^ 2 - 3 * kF / (4 * π) < b) : ¬IsLowerBound e (fun n => n ^ 3 / 2) b := by
  have hk : 0 < kF := (Odd.pow_pos_iff (n := 3) (by decide)).1 (by rw [hkF]; /-> ⊢ 0 < 3 * π ^ 2 / cellVolume e -/ positivity)
  have hV : cellVolume e = 3 * π ^ 2 / kF ^ 3 := by rw [hkF]; /-> ⊢ cellVolume e = 3 * π ^ 2 / (3 * π ^ 2 / cellVolume e) -/ field
  refine not_isLowerBound_hartreeFock_polarised he (M := fun s n => halfCount s (n ^ 3))
    (fun _ => hk.le) (.of_forall fun _ => sum_halfCount _) (fun s => ?_)
    (hb.trans_eq' (by rw [hV, Fintype.sum_bool]; /-> ⊢ 3 / 10 * kF ^ 2 - 3 * kF / (4 * π) = 3 * π ^ 2 / kF ^ 3 * (kF ^ 5 / (20 * π ^ 2) - kF ^ 4 / (8 * π ^ 3) + (kF ^ 5 / (20 * π ^ 2) - kF ^ 4 / (8 * π ^ 3))) -/ field))
  --> s : Bool
  --> ⊢ Tendsto (fun n => ↑(halfCount s (n ^ 3)) / (↑n ^ 3 * cellVolume e)) atTop (𝓝 (kF ^ 3 / (6 * π ^ 2)))
  convert tendsto_halfCount s (cellVolume e) using 2
  --> ⊢ kF ^ 3 / (6 * π ^ 2) = 2⁻¹ / cellVolume e
  rw [hV]; /-> ⊢ kF ^ 3 / (6 * π ^ 2) = 2⁻¹ / (3 * π ^ 2 / kF ^ 3) -/ field

end Jellium

end Jellium.Upper.HartreeFock

section Jellium.Upper.Scaling

/-!
# Changing the unit of length

Shrinking a periodic state by the factor `c` multiplies its kinetic energy by `c²` and its Coulomb
energy by `c`. So one family of states, say with Fermi momentum 1, gives a bound at every density.

## Main statement

* `IsPeriodicLimit.not_isLowerBound`: the energy is at most `c² t + c / 2 ∫ h r / r`.
-/

open MeasureTheory Filter Topology
open Matrix (vecCons)
open scoped Shortcuts Pointwise

namespace Jellium

variable {e : Fin 3 → Space} {n N : ℕ} {c t : ℝ} {h : Space → ℝ} (hc : 0 < c)

/-- There are periodic states of all large sizes whose kinetic energies per electron tend to `t`,
and whose holes tend to `h`, are bounded, and have a bounded positive charge. -/
def IsPeriodicLimit (e : Fin 3 → Space) (up : ℕ → ℕ) (t : ℝ) (h : Space → ℝ) : Prop :=
  ∃ (t' : ℕ → ℝ) (h' : ℕ → Space → ℝ) (C : ℝ),
    Tendsto t' atTop (𝓝 t) ∧ (∀ r, Tendsto (h' · r) atTop (𝓝 (h r))) ∧
    ∀ᶠ n in atTop, HasPeriodicState e n (up n) (t' n) (h' n) ∧ (∀ r, h' n r ≤ C) ∧
      ∫ r in region e n, max (h' n r) 0 ≤ C

/-- The electrons `z` with their positions multiplied by `c`. -/
noncomputable def dilate (c : ℝ) (z : Fin N → Electron) : Fin N → Electron :=
  fun i => (c • (z i).1, (z i).2)

theorem dilate_vecCons (x : Electron) (z : Fin N → Electron) :
    dilate c (vecCons x z) = vecCons (c • x.1, x.2) (dilate c z) :=
  funext (Fin.cases rfl fun _ => rfl)

include hc

theorem cellVolume_smul : cellVolume (c • e) = c ^ 3 * cellVolume e := by
  change |(c • Matrix.of fun i j => e i j).det| = _
  --> ⊢ |(c • Matrix.of fun i j => (e i).ofLp j).det| = c ^ 3 * cellVolume e
  rw [Matrix.det_smul, abs_mul, abs_pow, abs_of_pos hc, Fintype.card_fin, cellVolume]

theorem integral_region_comp_smul (f : Space → ℝ) :
    ∫ r in region e n, f (c • r) = (c ^ 3)⁻¹ * ∫ r in region (c • e) n, f r := by
  rw [Measure.setIntegral_comp_smul_of_pos _ _ _ hc, finrank_euclideanSpace_fin, smul_eq_mul]
  --> ⊢ (c ^ 3)⁻¹ * ∫ (x : Space) in c • region e n, f x = (c ^ 3)⁻¹ * ∫ (r : Space) in region (c • e) n, f r
  simp only [region, ← Set.image_smul, Set.image_image, Finset.smul_sum, Pi.smul_apply, smul_smul,
    mul_comm c]

/-- The Jacobian of a change of the unit of length, for `N` electrons. -/
theorem integral_comp_dilate (F : (Fin N → Electron) → ℝ) (hF : Continuous F) :
    ∫ z, F (dilate c z) ∂configMeasure (region e n) =
      (c ^ 3)⁻¹ ^ N * ∫ z, F z ∂configMeasure (region (c • e) n) := by
  induction N with
  | zero =>
    --> F : (Fin 0 → Electron) → ℝ
    --> ⊢ ∫ (z : Fin 0 → Electron), F (dilate c z) ∂configMeasure (region e n) = (c ^ 3)⁻¹ ^ 0 * ∫ (z : Fin 0 → Electron), F z ∂configMeasure (region (c • e) n)
    simp only [configMeasure, Measure.pi_of_empty _ ![], integral_dirac, pow_zero, one_mul,
      Matrix.empty_eq (dilate c _)]
  | succ N ih =>
    --> ih : ∀ (F : (Fin N → Electron) → ℝ), Continuous F → ∫ (z : Fin N → Electron), F (dilate c z) ∂configMeasure (region e n) = (c ^ 3)⁻¹ ^ N * ∫ (z : Fin N → Electron), F z ∂configMeasure (region (c • e) n)
    --> F : (Fin (N + 1) → Electron) → ℝ
    --> ⊢ ∫ (z : Fin (N + 1) → Electron), F (dilate c z) ∂configMeasure (region e n) = (c ^ 3)⁻¹ ^ (N + 1) * ∫ (z : Fin (N + 1) → Electron), F z ∂configMeasure (region (c • e) n)
    have split (e) {F : (Fin (N + 1) → Electron) → ℝ} (hF : Continuous F) :=
      have hi := integrable_configMeasure (isCompact_region e n) hF
      (integral_eq_integral_vecCons hi).trans
        (integral_prod_symm _ (integrable_comp_vecCons hi).integral_prod_left)
    --> split : ∀ (e : Fin 3 → Space) {F : (Fin (N + 1) → Electron) → ℝ}, Continuous F → (∫ (z : Fin (N + 1) → Electron), F z ∂Measure.pi fun x => electronMeasure (region e n)) = ∫ (y : Bool), ∫ (x : Space) in region e n, ∫ (z : Fin N → Electron), F (vecCons (x, y) z) ∂Measure.pi fun x => electronMeasure (region e n) ∂Measure.count
    rw [split e (hF.comp' (by unfold dilate; fun_prop)), split _ hF, ← integral_const_mul]
    --> ⊢ ∫ (y : Bool), ∫ (x : Space) in region e n, ∫ (z : Fin N → Electron), F (dilate c (vecCons (x, y) z)) ∂Measure.pi fun x => electronMeasure (region e n) ∂Measure.count = ∫ (a : Bool), (c ^ 3)⁻¹ ^ (N + 1) * ∫ (x : Space) in region (c • e) n, ∫ (z : Fin N → Electron), F (vecCons (x, a) z) ∂Measure.pi fun x => electronMeasure (region (c • e) n) ∂Measure.count
    refine integral_congr_ae (.of_forall fun s => ?_)
    --> s : Bool  ⊢ (fun y => …) s = (fun a => …) s
    simp only [dilate_vecCons, fun x => ih (F <| vecCons x ·) (by fun_prop), integral_const_mul]
    --> ⊢ (c ^ 3)⁻¹ ^ N * ∫ (a : Space) in region e n, ∫ (z : Fin N → Electron), F (vecCons (c • a, s) z) ∂configMeasure (region (c • e) n) = (c ^ 3)⁻¹ ^ (N + 1) * ∫ (x : Space) in region (c • e) n, ∫ (z : Fin N → Electron), F (vecCons (x, s) z) ∂…
    rw [pow_succ _ N, mul_assoc, ← integral_region_comp_smul hc]

/-- Shrinking a state by the factor `c` multiplies its kinetic energy by `c²`, and its hole by
`c³`. -/
theorem HasPeriodicState.of_smul {up : ℕ} (hs : HasPeriodicState (c • e) n up t h) :
    HasPeriodicState e n up (c ^ 2 * t) fun r => c ^ 3 * h (c • r) := by
  obtain ⟨M, A, _, μ, Ψ, hΨ, ht⟩ := hs
  --> M : ℕ;  A : Type;  w✝ : MeasurableSpace A;  μ : Measure A;  Ψ : A → (Fin (M + 2) → Electron) → ℂ
  --> hΨ : IsPeriodicMixture (c • e) n up μ Ψ h;  ht : ∫ (a : A), torusKinetic (c • e) n (Ψ a) ∂μ ≤ t
  obtain ⟨G, hG, hle⟩ := hΨ.dominated
  --> G : A → ℝ;  hG : Integrable G μ;  hle : ∀ (a : A) (z : Fin (M + 2) → Electron), ‖Ψ a z‖ ^ 2 ≤ G a
  have hF := hΨ.fermionic
  -- The factor `s` restores the norm, and so cancels the Jacobians.
  --> hF : ∀ (a : A), IsFermionic up (Ψ a)
  obtain ⟨s, hs⟩ : ∃ s : ℝ, ‖s‖ ^ 2 = (c ^ 3) ^ (M + 2) :=
    ⟨_, (sq_abs _).trans (Real.sq_sqrt (by positivity))⟩
  have hcancel (x : ℝ) : (c ^ 3) ^ (M + 2) * ((c ^ 3)⁻¹ ^ (M + 2) * x) = x := by
    rw [inv_pow, mul_inv_cancel_left₀ (by positivity)]
  have hd (σ : Fin (M + 2) → Bool) (x) : dilate c (withSpin σ x) = withSpin σ (c • x) := rfl
  have hΦ (a) : IsFermionic up fun z => s • Ψ a (dilate c z) :=
    ⟨fun σ => (((hF a).smooth σ).comp (contDiff_const_smul c)).const_smul s,
      fun π z => (congrArg (s • ·) ((hF a).antisymm π (dilate c z))).trans (mul_smul_comm ..).symm,
      fun z hz => smul_eq_zero_of_right s ((hF a).spin _ hz)⟩
  have hpair (a x y) : torusPairDensity e n (fun z => s • Ψ a (dilate c z)) x y =
      c ^ 6 * torusPairDensity (c • e) n (Ψ a) (c • x) (c • y) := by
    have := (hF a).continuous
    --> this : Continuous (Ψ a)
    have h (x y) := integral_comp_dilate (e := e) (n := n) hc
      (fun z => ‖Ψ a (vecCons x (vecCons y z))‖ ^ 2) (by fun_prop)
    --> hΨ : IsPeriodicMixture (c • e) n up μ Ψ h✝
    --> h : ∀ (x y : Electron), ∫ (z : Fin M → Electron), ‖Ψ a (vecCons x (vecCons y (dilate c z)))‖ ^ 2 ∂configMeasure (region e n) = (c ^ 3)⁻¹ ^ M * ∫ (z : Fin M → Electron), ‖Ψ a (vecCons x (vecCons y z))‖ ^ 2 ∂configMeasure (region (c • e) n)
    simp only [torusPairDensity, norm_smul, mul_pow, hs, integral_const_mul, dilate_vecCons, h,
      ← Finset.mul_sum, inv_pow]
    --> ⊢ (↑M + 2) * (↑M + 1) * ((c ^ 3) ^ (M + 2) * (((c ^ 3) ^ M)⁻¹ * ∑ i, ∑ i_1, ∫ (z : Fin M → Electron), ‖Ψ a (vecCons (c • x, i) (vecCons (c • y, i_1) z))‖ ^ 2 ∂configMeasure (region (c • e) n))) = c ^ 6 * ((↑M + 2) * (↑M + 1) * ∑ s, ∑ s', ∫ (z : Fin M → Electron), ‖Ψ a (vecCons (c • x, s) (vecCons (c • y, s') z))‖ ^ 2 ∂configMeasure (region (c • e) n))
    field
  -- Each derivative brings a factor `c`.
  have hkin (a) : torusKinetic e n (fun z => s • Ψ a (dilate c z)) =
      c ^ 2 * torusKinetic (c • e) n (Ψ a) := by
    have hk (σ x) : kineticDensity (fun z => s • Ψ a (dilate c z)) 0 (withSpin σ x) =
        c ^ 2 * (‖s‖ ^ 2 * kineticDensity (Ψ a) 0 (dilate c (withSpin σ x))) := by
      simp only [(hΦ a).kineticDensity_withSpin, hd, (hF a).kineticDensity_withSpin]
      --> ⊢ 1 / 2 * ∑ x_1, ‖(fderiv ℝ (fun x => s • Ψ a (withSpin σ (c • x))) x) (Pi.single 0 (EuclideanSpace.single x_1 1))‖ ^ 2 = c ^ 2 * (‖s‖ ^ 2 * (1 / 2 * ∑ k, ‖(fderiv ℝ (fun x => Ψ a (withSpin σ x)) (c • x)) (Pi.single 0 (EuclideanSpace.single k 1))‖ ^ 2))
      rw [← Pi.smul_def, fderiv_const_smul_field, Pi.smul_apply,
        fderiv_comp_smul (f := fun x => Ψ a (withSpin σ x))]
      --> ⊢ 1 / 2 * ∑ x_1, ‖(s • c • fderiv ℝ (fun x => Ψ a (withSpin σ x)) (c • x)) …‖ ^ 2 = …
      simp only [smul_apply, norm_smul, mul_pow, ← Finset.mul_sum, Real.norm_of_nonneg hc.le]
      --> ⊢ 1 / 2 * (‖s‖ ^ 2 * (c ^ 2 * ∑ i, ‖… (Pi.single 0 (EuclideanSpace.single i 1))‖ ^ 2)) = c ^ 2 * (‖s‖ ^ 2 * (1 / 2 * ∑ k, ‖(fderiv ℝ (fun x => Ψ a (withSpin σ x)) (c • x)) …‖ ^ 2))
      ring
    rw [torusKinetic,
      integral_congr_ae (g := fun z => c ^ 2 * (‖s‖ ^ 2 * kineticDensity (Ψ a) 0 (dilate c z)))
        (.of_forall fun z => by exact hk (fun i => (z i).2) fun i => (z i).1),
      integral_const_mul, integral_const_mul,
      integral_comp_dilate hc _ ((hF a).continuous_kineticDensity 0), hs, hcancel, torusKinetic]
  -- These give all the conditions on a periodic mixture.
  refine ⟨M, A, _, μ, _,
    ⟨hΨ.sFinite, hΨ.card, hΦ, fun a σ m x => ?_, fun _ => (hΨ.measurable _).const_smul s,
      ⟨_, hG.const_mul (‖s‖ ^ 2), fun a z => ?_⟩, ?_, ?_, fun x y => ?_⟩, ?_⟩
  --> a : A;  σ : Fin (M + 2) → Bool;  m : Fin (M + 2) → Fin 3 → ℤ;  x : Fin (M + 2) → Space
  --> ⊢ (fun x => s • Ψ a (dilate c (withSpin σ x))) (x + fun i => (latticeVector e ↑n) (m i)) = (fun x => s • Ψ a (dilate c (withSpin σ x))) x
  · simp only [hd, ← hΨ.periodic a σ m (c • x), smul_add]
    --> ⊢ s • Ψ a (withSpin σ (c • x + c • fun i => (latticeVector e ↑n) (m i))) = s • Ψ a (withSpin σ (c • x + fun i => (latticeVector (c • e) ↑n) (m i)))
    simp only [Pi.smul_def, latticeVector_apply, Finset.smul_sum, smul_smul, mul_comm c]
  --> a : A;  z : Fin (M + 2) → Electron  ⊢ ‖s • Ψ a (dilate c z)‖ ^ 2 ≤ ‖s‖ ^ 2 * G a
  · rw [norm_smul, mul_pow]
    --> ⊢ ‖s‖ ^ 2 * ‖Ψ a (dilate c z)‖ ^ 2 ≤ ‖s‖ ^ 2 * G a
    exact mul_le_mul_of_nonneg_left (hle a _) (sq_nonneg _)
  --> ⊢ Integrable (fun a => torusKinetic e n fun z => s • Ψ a (dilate c z)) μ
  · simpa only [hkin] using hΨ.integrable_kinetic.const_mul _
  --> ⊢ ∫ (a : A), ∫ (z : Fin (M + 2) → Electron), ‖s • Ψ a (dilate c z)‖ ^ 2 ∂configMeasure (region e n) ∂μ = 1
  · simp only [norm_smul, mul_pow, hs, integral_const_mul, hcancel, hΨ.normalised,
      fun a => integral_comp_dilate (e := e) (n := n) hc _ ((hF a).continuous.norm.fun_pow 2)]
  --> x y : Space
  --> ⊢ ∫ (a : A), torusPairDensity e n (fun z => s • Ψ a (dilate c z)) x y ∂μ = 1 / cellVolume e * (1 / cellVolume e + c ^ 3 * h (c • (x - y)))
  · simp only [hpair, integral_const_mul, hΨ.pairDensity, cellVolume_smul hc, smul_sub]
    --> ⊢ c ^ 6 * (1 / (c ^ 3 * cellVolume e) * (1 / (c ^ 3 * cellVolume e) + h (c • x - c • y))) = 1 / cellVolume e * (1 / cellVolume e + c ^ 3 * h (c • x - c • y))
    field
  --> ⊢ ∫ (a : A), torusKinetic e n fun z => s • Ψ a (dilate c z) ∂μ ≤ c ^ 2 * t
  · simpa only [hkin, integral_const_mul] using mul_le_mul_of_nonneg_left ht (sq_nonneg c)

/-- Periodic states for the cell `c • e` give an upper bound for the cell `e`. -/
theorem IsPeriodicLimit.not_isLowerBound {up : ℕ → ℕ} (hs : IsPeriodicLimit (c • e) up t h)
    (he : 0 < cellVolume e) (hi : Integrable fun r => h r / ‖r‖) {b : ℝ}
    (hb : c ^ 2 * t + c * (∫ r, h r / ‖r‖) / 2 < b) : ¬IsLowerBound e up b := by
  obtain ⟨t', h', C, ht, hh, hn⟩ := hs
  --> t' : ℕ → ℝ;  h' : ℕ → Space → ℝ;  C : ℝ;  ht : Tendsto t' atTop (𝓝 t)
  --> hh : ∀ (r : Space), Tendsto (fun x => h' x r) atTop (𝓝 (h r))
  --> hn : ∀ᶠ (n : ℕ) in atTop, HasPeriodicState (c • e) n (up n) (t' n) (h' n) ∧ (∀ (r : Space), h' n r ≤ C) ∧ ∫ (r : Space) in region (c • e) n, max (h' n r) 0 ≤ C
  have hc₃ := pow_pos hc 3
  --> hc₃ : 0 < c ^ 3
  have heq (r : Space) : c ^ 3 * h (c • r) / ‖r‖ = c ^ 4 * (h (c • r) / ‖c • r‖) := by
    rw [norm_smul_of_nonneg hc.le]; /-> ⊢ c ^ 3 * h (c • r) / ‖r‖ = c ^ 4 * (h (c • r) / (c * ‖r‖)) -/ field
  refine not_isLowerBound_of_periodic he (C := C) tendsto_id (hn.mono fun _ h => h.1.of_smul hc)
    (hn.mono fun _ h r => mul_le_mul_of_nonneg_left (h.2.1 _) hc₃.le)
    (hn.mono fun n h => h.2.2.trans_eq' ?_) (ht.const_mul _)
    (.of_forall fun r => (hh _).const_mul _) ?_ (hb.trans_eq' ?_)
  --> hi : Integrable (fun r => h✝ r / ‖r‖) volume
  --> hb : c ^ 2 * t + (c * ∫ (r : Space), h✝ r / ‖r‖) / 2 < b
  --> hh : ∀ (r : Space), Tendsto (fun x => h' x r) atTop (𝓝 (h✝ r))
  --> heq : ∀ (r : Space), c ^ 3 * h✝ (c • r) / ‖r‖ = c ^ 4 * (h✝ (c • r) / ‖c • r‖);  n : ℕ
  --> h : HasPeriodicState (c • e) n (up n) (t' n) (h' n) ∧ (∀ (r : Space), h' n r ≤ C) ∧ ∫ (r : Space) in region (c • e) n, max (h' n r) 0 ≤ C
  --> ⊢ ∫ (r : Space) in region (c • e) n, max (h' n r) 0 = ∫ (r : Space) in region e (id n), max (c ^ 3 * h' n (c • r)) 0
  · rw [integral_region_comp_smul hc fun r => max (c ^ 3 * h' n r) 0,
      eq_inv_mul_iff_mul_eq₀ hc₃.ne', ← integral_const_mul]
    --> ⊢ ∫ (a : Space) in region (c • e) n, c ^ 3 * max (h' n a) 0 = ∫ (r : Space) in region (c • e) (id n), max (c ^ 3 * h' n r) 0
    simp only [mul_max_of_nonneg _ _ hc₃.le, mul_zero, id]
  --> ⊢ Integrable (fun r => c ^ 3 * h (c • r) / ‖r‖) volume
  · simpa only [heq] using (hi.comp_smul hc.ne').const_mul _
  --> ⊢ c ^ 2 * t + (c * ∫ (r : Space), h r / ‖r‖) / 2 = c ^ 2 * t + (∫ (r : Space), c ^ 3 * h (c • r) / ‖r‖) / 2
  · simp only [heq, integral_const_mul, finrank_euclideanSpace_fin, smul_eq_mul,
      Measure.integral_comp_smul_of_nonneg volume (fun r => h r / ‖r‖) c (hR := hc.le)]
    --> ⊢ … = c ^ 2 * t + c ^ 4 * ((c ^ 3)⁻¹ * ∫ (r : Space), h r / ‖r‖) / 2
    field

end Jellium

end Jellium.Upper.Scaling

section Jellium.Upper.FourierSeries

/-!
# Fourier series on the torus

A continuous periodic function is the sum of its Fourier series, if its coefficients are summable.
Mathlib has this for the unit torus, and we carry it to one with `n` cells along any three edges. It
gives Poisson's summation formula.
-/

open MeasureTheory Filter
open scoped Shortcuts RealInnerProductSpace

namespace Jellium

variable {e : Fin 3 → Space} {n : ℕ} {f : Space → ℂ}

/-- A summable Fourier series converges to its function. The numbers `c` are the integrals over the
torus, so we divide them by its volume. -/
theorem hasSum_torusWave (he : 0 < cellVolume e) (hn : 0 < n) (hf : Continuous f)
    (hp : IsLatticePeriodic e n f) {c : (Fin 3 → ℤ) → ℂ} (hs : Summable c)
    (hc : ∀ j, ∫ x in region e n, torusWave e n (-j) x * f x = c j) (x : Space) :
    HasSum (fun j => ((n ^ 3 * cellVolume e)⁻¹ : ℝ) * c j * torusWave e n j x) (f x) := by
  have hn' : (0 : ℝ) < n := Nat.cast_pos.2 hn
  let P (t : Fin 3 → ℝ) := ∑ k, (n * t k) • e k
  -- Pass to the unit torus, where a summable Fourier series converges pointwise.
  obtain ⟨G, hG⟩ :
      ∃ G : UnitAddTorus (Fin 3) → ℂ, f ∘ P = G ∘ fun t k => (t k : UnitAddCircle) := by
    refine (Function.factorsThrough_iff _).1 fun t t' h => ?_
    --> t t' : Fin 3 → ℝ;  h : (fun k => ↑(t k)) = fun k => ↑(t' k)  ⊢ (f ∘ P) t = (f ∘ P) t'
    choose m hm using fun k =>
      AddSubgroup.mem_zmultiples_iff.1 (QuotientAddGroup.eq.1 (congrFun h k))
    --> m : Fin 3 → ℤ;  hm : ∀ (k : Fin 3), m k • 1 = -t k + t' k
    simp only [zsmul_one] at hm
    --> hm : ∀ (k : Fin 3), ↑(m k) = -t k + t' k
    refine (hp m _).symm.trans (congrArg f ?_)
    --> ⊢ P t + (latticeVector e ↑n) m = P t'
    simp only [P, latticeVector_apply, hm, ← Finset.sum_add_distrib, ← add_smul, ← mul_add,
      add_neg_cancel_left]
  lift G to C(UnitAddTorus (Fin 3), ℂ) using
    (IsOpenQuotientMap.piMap fun _ => QuotientAddGroup.isOpenQuotientMap_mk).continuous_comp_iff.1
      ((hf.comp (by fun_prop)).congr (congrFun hG))
  --> G : C(UnitAddTorus (Fin 3), ℂ);  hG : f ∘ P = ⇑G ∘ fun t k => ↑(t k)
  replace hG (t : Fin 3 → ℝ) : G (fun k => t k) = f (P t) := (congrFun hG t).symm
  have hwave (j) (t : Fin 3 → ℝ) :
      UnitAddTorus.mFourier j (fun k => t k) = torusWave e n j (P t) := by
    simp only [UnitAddTorus.mFourier, ContinuousMap.coe_mk, fourier_coe_apply, ← Complex.exp_sum,
      torusWave, torusMomentum, latticeVector_apply, sum_inner, real_inner_smul_left, P,
      inner_dualEdge_sum he, Complex.ofReal_sum, Finset.sum_mul]
    --> ⊢ Complex.exp (∑ x, 2 * ↑Real.pi * Complex.I * ↑(j x) * ↑(t x) / ↑1) = Complex.exp (∑ i, ↑(2 * Real.pi / ↑n * ↑(j i) * (↑n * t i)) * Complex.I)
    exact congrArg _ (Fintype.sum_congr _ _ fun k => by push_cast; /-> k : Fin 3  ⊢ 2 * ↑Real.pi * Complex.I * ↑(j k) * ↑(t k) / 1 = 2 * ↑Real.pi / ↑n * ↑(j k) * (↑n * ↑(t k)) * Complex.I -/ field [hn.ne'])
  -- Its coefficients there are the given ones, divided by the volume.
  have hcoeff : UnitAddTorus.mFourierCoeff G = fun j => ((n ^ 3 * cellVolume e)⁻¹ : ℝ) * c j := by
    ext j
    --> j : Fin 3 → ℤ  ⊢ UnitAddTorus.mFourierCoeff (⇑G) j = ↑(↑n ^ 3 * cellVolume e)⁻¹ * c j
    have he' : 0 < cellVolume ((n : ℝ) • e) := by rw [cellVolume_smul hn']; /-> ⊢ 0 < ↑n ^ 3 * cellVolume e -/ positivity
    have h := (measurePreserving_sum_smul_edges he').setIntegral_preimage_emb
      (measurableEmbedding_sum_smul_edges he') (fun x => torusWave e n (-j) x * f x) (region e n)
    --> h : ∫ (x : Fin 3 → ℝ) in (fun t => ∑ k, t k • (↑n • e) k) ⁻¹' region e n, torusWave e n (-j) (∑ k, x k • (↑n • e) k) * f (∑ k, x k • (↑n • e) k) = ∫ (y : Space) in region e n, torusWave e n (-j) y * f y ∂ENNReal.ofReal (1 / cellVolume (↑n • e)) • volume
    rw [Measure.restrict_smul, integral_smul_measure, hc, ENNReal.toReal_ofReal (by positivity),
      cellVolume_smul hn', one_div] at h
    --> h : … = (↑n ^ 3 * cellVolume e)⁻¹ • c j
    simp only [Pi.smul_apply, smul_smul, mul_comm _ (n : ℝ)] at h
    --> h : ∫ (x : Fin 3 → ℝ) in (fun t => ∑ x, (↑n * t x) • e x) ⁻¹' region e n, torusWave e n (-j) (∑ x_1, (↑n * x x_1) • e x_1) * f (∑ x_1, (↑n * x x_1) • e x_1) = (↑n ^ 3 * cellVolume e)⁻¹ • c j
    simp only [UnitAddTorus.mFourierCoeff_eq_integral _ _ 0, hwave, hG]
    --> ⊢ ∫ (x : Fin 3 → ℝ) in {x | ∀ (i : Fin 3), x i ∈ Set.Ioc (0 i) (0 i + 1)}, torusWave e n (-j) (P x) • f (P x) = ↑(↑n ^ 3 * cellVolume e)⁻¹ * c j
    refine (setIntegral_congr_set (((EventuallyEq.of_eq (Set.ext fun _ => ?_)).trans
        (Measure.pi_Ioc_ae_eq_pi_Icc (s := .univ) (f := 0) (g := 1))).trans
        (.of_eq (Set.ext fun _ => ?_)))).trans h <;>
      simp [-Set.pi_univ_Icc, region_eq_edgeBox he, edgeBox, inner_dualEdge_sum he, hn']
  have h := UnitAddTorus.hasSum_mFourier_series_apply_of_summable (hcoeff ▸ hs.mul_left _)
    fun k => (⟪dualEdge e k, x⟫ / n : ℝ)
  --> h : HasSum (fun i => UnitAddTorus.mFourierCoeff (⇑G) i • (UnitAddTorus.mFourier i) fun k => ↑(⟪dualEdge e k, x⟫ / ↑n)) (G fun k => ↑(⟪dualEdge e k, x⟫ / ↑n))
  simpa only [hcoeff, hwave, hG, P, mul_div_cancel₀ _ hn'.ne', sum_inner_dualEdge he,
    smul_eq_mul] using h

end Jellium

end Jellium.Upper.FourierSeries

/-!
----------------------------------------------------------------------------------------------------
# Chapter 4. Kicking the Fermi sea

A pair phase pushes the electrons apart, and a Fourier multiplier lets them move. Both are unitary,
so the density matrices are Fredholm determinants, even in infinite volume.

* `Kick.AnyOrbitals`: Kicking any Slater determinant
* `Kick.OneBody`: The Fermi projection on `L²(ℝ³)`
* `Kick.Moments`: Kicking the infinite Fermi sea
* `Kick.State`: The kicked Fermi sea in infinite volume
* `Kick.Periodise`: Putting a function on larger and larger tori
* `Kick.Multiplier`: A unitary Fourier multiplier for every electron
* `Kick.TorusMoments`: Moments of the Fermi sea on the torus
* `Kick.TorusState`: The kicked Fermi sea on the torus
* `Kick.TorusKinetic`: The kinetic energy of the kicked sea on the torus
* `Kick.Limit`: From the torus to infinite volume
* `Kick.Energy`: The energy of the kicked Fermi sea is an upper bound
* `Kick.Independent`: Independent spins
-/

section Jellium.Upper.Kick.AnyOrbitals

/-!
# Kicking any Slater determinant

Multiply a Slater determinant by a pair phase `exp (i ∑ J(zᵢ, zⱼ))`, and then apply a unitary `U`
to every particle. The state is correlated, and yet its density matrices are explicit:

* `densityMatrix_kicked`: the phase cancels between the particles that are integrated out. They
  only feel a one-body kick from those that are held, so the result is one determinant.
* `OneBody.densityMatrix_each`: the unitary cancels for them too, and so conjugates that result.

A particle lives in any measure space `X`, such as a box or a lattice, with or without spin. The
orbitals are arbitrary, and there is no Hamiltonian.

## The rest of this folder

It applies these facts to plane waves, and takes the thermodynamic limit.

* `OneBody.lean` and `Moments.lean` define the determinants of the infinite Fermi sea, and
  `State.lean` writes the energy with them.
* `Multiplier.lean` and the three files `Torus….lean` build the state on a torus, and compute its
  energy.
* `Periodise.lean` and `Limit.lean` let the torus grow. The resulting upper bound is in
  `Energy.lean`.
* The other files have tools for evaluating that bound.
-/

open MeasureTheory Jellium.Math
open Complex (exp I)
open Matrix (vecCons vecTail vecAppend)
open scoped Shortcuts ComplexConjugate

noncomputable section

namespace Jellium.ManyBody

variable {X Y S : Type} {N M k : ℕ}

/-! ### The pair phase -/

/-- The sum of `J` over pairs of particles. Its diagonal adds a one-body term. -/
def pairSum (J : X → X → ℝ) (z : Fin N → X) : ℝ := (∑ i, ∑ j, J (z i) (z j)) / 2

/-- The kick that a particle at `z` feels when others move from `y` to `x`. -/
def kickFrom (J : X → X → ℝ) (x y : Fin k → X) (z : X) : ℂ :=
  exp ((∑ j, (J (x j) z - J (y j) z) : ℝ) * I)

/-- The phase between the particles `z` is the same in the bra as in the ket. -/
theorem phase_mul_conj_phase {J : X → X → ℝ} (symm : ∀ a b, J a b = J b a) (hN : N = k + M)
    (x y : Fin k → X) (z : Fin M → X) :
    exp (pairSum J (vecAppend hN x z) * I) * conj (exp (pairSum J (vecAppend hN y z) * I)) =
      exp ((pairSum J x - pairSum J y : ℝ) * I) * ∏ i, kickFrom J x y (z i) := by
  have split (x : Fin k → X) :
      pairSum J (vecAppend hN x z) = pairSum J x + ∑ i, ∑ j, J (x j) (z i) + pairSum J z := by
    subst hN
    --> ⊢ pairSum J (vecAppend ⋯ x z) = pairSum J x + ∑ i, ∑ j, J (x j) (z i) + pairSum J z
    simp [pairSum, Fin.sum_univ_add, vecAppend, Finset.sum_add_distrib, symm (z _) (x _),
      Finset.sum_comm (f := fun j i => J (x j) (z i))]
    --> ⊢ (∑ x_1, ∑ x_2, J (x x_1) (x x_2) + ∑ x_1, ∑ x_2, J (x x_2) (z x_1) + (∑ x_1, ∑ x_2, J (x x_2) (z x_1) + ∑ x, ∑ x_1, J (z x) (z x_1))) / 2 = (∑ x_1, ∑ x_2, J (x x_1) (x x_2)) / 2 + ∑ x_1, ∑ x_2, J (x x_2) (z x_1) + (∑ x, ∑ x_1, J (z x) (z x_1)) / 2
    ring
  simp only [kickFrom, ← Complex.exp_conj, ← Complex.exp_sum, ← Complex.exp_add, split]
  --> ⊢ exp (↑(pairSum J x + ∑ i, ∑ j, J (x j) (z i) + pairSum J z) * I + (starRingEnd ℂ) (↑(pairSum J y + ∑ i, ∑ j, J (y j) (z i) + pairSum J z) * I)) = exp (↑(pairSum J x - pairSum J y) * I + ∑ x_1, ↑(∑ j, (J (x j) (z x_1) - J (y j) (z x_1))) * I)
  simp [← Finset.sum_mul]
  --> ⊢ exp ((↑(pairSum J x) + ∑ x_1, ∑ i, ↑(J (x i) (z x_1)) + ↑(pairSum J z)) * I + -((↑(pairSum J y) + ∑ x, ∑ i, ↑(J (y i) (z x)) + ↑(pairSum J z)) * I)) = exp ((↑(pairSum J x) - ↑(pairSum J y)) * I + (∑ x_1, ∑ i, ↑(J (x i) (z x_1)) - ∑ x, ∑ i, ↑(J (y i) (z x))) * I)
  ring_nf

theorem borderedDet_mul_rows (A : Matrix (Fin N) (Fin N) ℂ) (u v : Fin k → Fin N → ℂ)
    (c : Fin k → ℂ) :
    borderedDet A u (fun j i => c j * v j i) = (∏ j, c j) * borderedDet A u v := by
  rw [show ∏ j, c j = ∏ j, Sum.elim (1 : Fin N → ℂ) c j by simp, borderedDet, borderedDet,
    ← Matrix.det_mul_column]
  --> ⊢ (Matrix.fromBlocks A (Matrix.of u).transpose (-Matrix.of fun j i => c j * v j i) 0).det = (Matrix.of fun i j => Sum.elim 1 c i * Matrix.fromBlocks A (Matrix.of u).transpose (-Matrix.of v) 0 i j).det
  refine congrArg _ ?_
  --> ⊢ Matrix.fromBlocks A (Matrix.of u).transpose (-Matrix.of fun j i => c j * v j i) 0 = Matrix.of …
  ext (i | i) (j | j) <;> simp

variable [MeasurableSpace X] [MeasurableSpace Y] [MeasurableSpace S] (μ : Measure X)

/-- The transition density matrix of `k` out of `N` particles, without combinatorial factors. -/
def densityMatrix (hN : N = k + M) (F G : (Fin N → X) → ℂ) (x y : Fin k → X) : ℂ :=
  ∫ z, F (vecAppend hN x z) * conj (G (vecAppend hN y z)) ∂.pi fun _ => μ

/-- The determinant of the matrix `⟨φ a|u|φ b⟩`, bordered by the orbitals at `x` and at `y`. -/
def minor (φ : Fin N → X → ℂ) (u : X → ℂ) (x y : Fin k → X) : ℂ :=
  borderedDet (overlapMatrix μ φ fun a z => u z * φ a z) (fun j a => conj (φ a (y j)))
    fun j a => φ a (x j)

variable {μ}

/-- Löwdin's rule, with a factor `u` for each particle that is integrated out. -/
theorem integral_prod_mul_slater [SigmaFinite μ] (hN : N = k + M) {φ : Fin N → X → ℂ} {u : X → ℂ}
    (hφ : ∀ a b, Integrable (fun z => conj (φ a z) * (u z * φ b z)) μ) (hu : ∀ z, u z ≠ 0)
    (x y : Fin k → X) :
    ∫ z, (∏ i, u (z i)) *
        (slater φ (vecAppend hN x z) * conj (slater φ (vecAppend hN y z))) ∂.pi (fun _ => μ) =
      M.factorial * minor μ φ u x y := by
  have h := (andreief_vecAppend hN hφ y x).2
  --> h : (∫ (z : Fin M → X), (starRingEnd ℂ) (slater φ (vecAppend hN y z)) * slater (fun b x => u x * φ b x) (vecAppend hN x z) ∂Measure.pi fun x => μ) = ↑M.factorial * borderedDet (overlapMatrix μ φ fun b x => u x * φ b x) (fun j a => (starRingEnd ℂ) (φ a (y j))) fun j b => u (x j) * φ b (x j)
  have split (z) : ∏ i, u (vecAppend hN x z i) = (∏ i, u (x i)) * ∏ i, u (z i) := by
    subst hN
    --> φ : Fin (k + M) → X → ℂ
    --> hφ : ∀ (a b : Fin (k + M)), Integrable (fun z => (starRingEnd ℂ) (φ a z) * (u z * φ b z)) μ
    --> h : (∫ (z : Fin M → X), (starRingEnd ℂ) (slater φ (vecAppend ⋯ y z)) * slater (fun b x => u x * φ b x) (vecAppend ⋯ x z) ∂Measure.pi fun x => μ) = …
    --> ⊢ ∏ i, u (vecAppend ⋯ x z i) = (∏ i, u (x i)) * ∏ i, u (z i)
    simp [Fin.prod_univ_add, vecAppend]
  rw [borderedDet_mul_rows] at h
  --> h : … = ↑M.factorial * ((∏ j, u (x j)) * borderedDet … … fun j b => φ b (x j))
  simp only [slater_mul, split, mul_assoc, mul_left_comm _ (∏ i, u (x i)), integral_const_mul] at h
  --> h : ((∏ i, u (x i)) * ∫ (a : Fin M → X), (starRingEnd ℂ) (slater φ (vecAppend hN y a)) * ((∏ i, u (a i)) * slater φ (vecAppend hN x a)) ∂Measure.pi fun x => μ) = (∏ i, u (x i)) * (↑M.factorial * …)
  rw [minor, ← mul_left_cancel₀ (Finset.prod_ne_zero_iff.2 fun _ _ => hu _) h]
  --> ⊢ … = ∫ (a : Fin M → X), (starRingEnd ℂ) (slater φ (vecAppend hN y a)) * ((∏ i, u (a i)) * slater φ (vecAppend hN x a)) ∂Measure.pi fun x => μ
  exact integral_congr_ae (.of_forall fun z => by ring)

/-- **Every density matrix of a kicked Slater determinant is a determinant.** -/
theorem densityMatrix_kicked [SigmaFinite μ] (hN : N = k + M) {φ : Fin N → X → ℂ} {J : X → X → ℝ}
    (hφ : ∀ a b, Integrable (fun z => conj (φ a z) * φ b z) μ) (hJ : ∀ a, Measurable (J a))
    (symm : ∀ a b, J a b = J b a) (x y : Fin k → X) :
    letI Ψ z := exp (pairSum J z * I) * slater φ z
    densityMatrix μ hN Ψ Ψ x y = exp ((pairSum J x - pairSum J y : ℝ) * I) *
      (M.factorial * minor μ φ (kickFrom J x y) x y) := by
  simp only [densityMatrix, map_mul, mul_mul_mul_comm _ (slater ..), phase_mul_conj_phase symm]
  --> ⊢ (∫ (z : Fin M → X), (… * ∏ i, kickFrom J x y (z i)) * (slater φ (vecAppend hN x z) * (starRingEnd ℂ) (slater φ (vecAppend hN y z))) ∂Measure.pi fun x => μ) = exp (↑(pairSum J x - pairSum J y) * I) * …
  simp only [mul_assoc (exp _), integral_const_mul]
  --> ⊢ (… * ∫ (a : Fin M → X), (∏ i, kickFrom J x y (a i)) * (slater φ (vecAppend hN x a) * (starRingEnd ℂ) (slater φ (vecAppend hN y a))) ∂Measure.pi fun x => μ) = …
  refine congrArg _ (integral_prod_mul_slater (u := kickFrom J x y) hN (fun a b => ?_)
    (fun _ => Complex.exp_ne_zero _) x y)
  --> a b : Fin N  ⊢ Integrable (fun z => (starRingEnd ℂ) (φ a z) * (kickFrom J x y z * φ b z)) μ
  simp only [mul_left_comm (conj _), kickFrom]
  --> ⊢ Integrable (fun z => exp (↑(∑ j, (J (x j) z - J (y j) z)) * I) * ((starRingEnd ℂ) (φ a z) * φ b z)) μ
  exact (hφ a b).bdd_mul (Measurable.aestronglyMeasurable (by fun_prop))
    (.of_forall fun _ => (Complex.norm_exp_ofReal_mul_I _).le)

/-! ### The one-body unitary -/

theorem integrable_mul_conj [IsFiniteMeasure μ] {f g : X → ℂ} (hf : IsBdd f) (hg : IsBdd g) :
    Integrable (fun x => f x * conj (g x)) μ := by
  simpa using (hf.mul hg.conjugate).integrable_mul (integrable_const (μ := μ) 1)

@[fun_prop]
theorem measurable_vecCons {a : Y → X} {z : Y → Fin N → X} (ha : Measurable a)
    (hz : Measurable z) : Measurable fun y => vecCons (a y) (z y) :=
  measurable_pi_iff.2 (Fin.cases ha (measurable_pi_iff.1 hz))

/-- A bounded wave function that belongs to the class `D` as a function of each particle. The class
can impose boundary conditions. -/
structure InDomain (D : (X → ℂ) → Prop) (F : (Fin N → X) → ℂ) : Prop extends IsBdd F where
  slice : ∀ i z, D fun a => F (Function.update z i a)

theorem InDomain.tail {D} {F : (Fin (N + 1) → X) → ℂ} (h : InDomain D F) (a : X) :
    InDomain D fun z => F (vecCons a z) :=
  ⟨h.comp _, fun i z => by simpa only [vecCons, Fin.cons_update] using h.slice i.succ _⟩

theorem InDomain.head [Nonempty X] {D} {F : (Fin (N + 1) → X) → ℂ} (h : InDomain D F) (z) :
    D fun a => F (vecCons a z) := by
  simpa only [vecCons, Fin.update_cons_zero] using h.slice 0 (vecCons (Classical.arbitrary X) z)

variable (X S) in
/-- The operator `(U f)(x) = ∫ f (source x s) weight x (ds)`. This covers matrices and integral
kernels, where `source x s = s`, and convolutions, where `source x s = x - s`. -/
structure OneBody where
  /-- The amplitudes of the ways to arrive at a point. -/
  weight : X → Weight S
  /-- Where each of those ways starts. -/
  source : X → S → X
  measurable_source : Measurable fun p : X × S => source p.1 p.2
  measurable_weight : ∀ {Y : Type} [MeasurableSpace Y] {x : Y → X} {f : Y × S → ℂ},
    Measurable x → IsBdd f → Measurable fun y => (weight (x y)).avg fun s => f (y, s)
  bounded : ∃ C, ∀ x, (weight x).mass ≤ C

namespace OneBody

attribute [local fun_prop] measurable_source

variable (U : OneBody X S)

/-- `U` applied to an orbital. -/
def apply (f : X → ℂ) (x : X) : ℂ := (U.weight x).avg fun s => f (U.source x s)

/-- `U` applied to each particle. -/
def each (F : (Fin N → X) → ℂ) (z : Fin N → X) : ℂ :=
  (Weight.pi fun i => U.weight (z i)).avg fun s => F fun i => U.source (z i) (s i)

/-- The kernel of `U γ U†`. -/
def sandwich (γ : X → X → ℂ) (x y : X) : ℂ :=
  ((U.weight x).prod ⟨(U.weight y).μ, fun s => conj ((U.weight y).density s),
    Complex.conjCLE.integrable_comp_iff.2 (U.weight y).integrable⟩).avg
    fun p => γ (U.source x p.1) (U.source y p.2)

/-- The kernel of `U Γ U†`, where `U` acts on each of the `k` particles of `Γ`. -/
def conjugate : ∀ {k}, ((Fin k → X) → (Fin k → X) → ℂ) → (Fin k → X) → (Fin k → X) → ℂ
  | 0, Γ, x, y => Γ x y
  | _ + 1, Γ, x, y => U.sandwich (fun a b =>
    conjugate (fun x y => Γ (vecCons a x) (vecCons b y)) (vecTail x) (vecTail y)) (x 0) (y 0)

variable (μ) in
/-- `U` keeps the inner products of the orbitals of the class `D`. -/
def IsIsometry (D : (X → ℂ) → Prop) : Prop :=
  ∀ f g, D f → D g → ∫ x, U.apply f x * conj (U.apply g x) ∂μ = ∫ x, f x * conj (g x) ∂μ

theorem each_zero (F : (Fin 0 → X) → ℂ) : U.each F = F :=
  funext fun _ => (Weight.avg_pi_zero _ _).trans (congrArg F (Subsingleton.elim _ _))

/-- We may apply `U` to the first particle after all the others. -/
theorem each_vecCons {F : (Fin (N + 1) → X) → ℂ} (hF : IsBdd F) (x : X) (z : Fin N → X) :
    U.each F (vecCons x z) = U.apply (fun a => U.each (fun z => F (vecCons a z)) z) x := by
  have h (s t) : (fun i => U.source (vecCons x z i) (vecCons s t i)) =
      vecCons (U.source x s) fun i => U.source (z i) (t i) := funext (Fin.cases rfl fun _ => rfl)
  simp only [each, Weight.avg_pi_succ, h, Matrix.cons_val_zero, Matrix.cons_val_succ]
  --> ⊢ (((U.weight x).prod (Weight.pi fun x => U.weight (z x))).avg fun p => F (vecCons (U.source x p.1) fun i => U.source (z i) (p.2 i))) = U.apply (fun a => (Weight.pi fun x => U.weight (z x)).avg fun s => F (vecCons a fun i => U.source (z i) (s i))) x
  exact Weight.avg_prod _ _ (hF.comp _).measurable fun _ => hF.bounded.choose_spec _

theorem isBdd_apply {f : X × Y → ℂ} (hf : IsBdd f) :
    IsBdd fun p : X × Y => U.apply (fun a => f (a, p.2)) p.1 := by
  obtain ⟨⟨C, hC⟩, D, hD⟩ := And.intro U.bounded hf.bounded
  --> C : ℝ;  hC : ∀ (x : X), (U.weight x).mass ≤ C;  D : ℝ;  hD : ∀ (x : X × Y), ‖f x‖ ≤ D
  refine ⟨U.measurable_weight measurable_fst
    (hf.comp fun p : (X × Y) × S => (U.source p.1.1 p.2, p.1.2)), C * D, fun p => ?_⟩
  --> p : X × Y  ⊢ ‖U.apply (fun a => f (a, p.2)) p.1‖ ≤ C * D
  exact (Weight.norm_avg_le _ fun _ => hD _).trans
    (mul_le_mul_of_nonneg_right (hC _) ((norm_nonneg _).trans (hD p)))

/-- The moved wave function is bounded and measurable, jointly with any parameters. -/
theorem isBdd_each {F : Y × (Fin N → X) → ℂ} (hF : IsBdd F) :
    IsBdd fun p : Y × (Fin N → X) => U.each (fun z => F (p.1, z)) p.2 := by
  induction N generalizing Y with
  --> F : Y × (Fin 0 → X) → ℂ
  | zero => simpa only [each_zero]
  | succ N ih =>
    --> ih : ∀ {Y : Type} [inst : MeasurableSpace Y] {F : Y × (Fin N → X) → ℂ}, IsBdd F → IsBdd fun p => U.each (fun z => F (p.1, z)) p.2
    --> F : Y × (Fin (N + 1) → X) → ℂ
    have rest := (ih (hF.comp fun p : (X × Y) × _ => (p.1.2, vecCons p.1.1 p.2))).comp
      fun p : X × Y × (Fin N → X) => ((p.1, p.2.1), p.2.2)
    --> rest : IsBdd fun y => U.each (fun z => F ((((y.1, y.2.1), y.2.2).1, z).1.2, vecCons (((y.1, y.2.1), y.2.2).1, z).1.1 (((y.1, y.2.1), y.2.2).1, z).2)) ((y.1, y.2.1), y.2.2).2
    convert (U.isBdd_apply rest).comp
      fun p : Y × (Fin (N + 1) → X) => (p.2 0, p.1, fun i => p.2 i.succ) with p
    --> p : Y × (Fin (N + 1) → X)  ⊢ (long)
    exact (congrArg _ (Fin.cons_self_tail _).symm).trans (U.each_vecCons (hF.comp _) ..)

/-- An operator on one particle commutes with the trace over anything else. -/
theorem integral_apply_mul {ν : Measure Y} [IsFiniteMeasure ν] {f g : X × Y → ℂ}
    (hf : IsBdd f) (hg : IsBdd g) (x y : X) :
    ∫ z, U.apply (fun a => f (a, z)) x * conj (U.apply (fun b => g (b, z)) y) ∂ν =
      U.sandwich (fun a b => ∫ z, f (a, z) * conj (g (b, z)) ∂ν) x y := by
  obtain ⟨h, C, le⟩ := (hf.comp fun p : (S × S) × Y => (U.source x p.1.1, p.2)).mul
    (hg.conjugate.comp fun p => (U.source y p.1.2, p.2))
  --> h : Measurable fun x_1 => f (U.source x x_1.1.1, x_1.2) * (starRingEnd ℂ) (g (U.source y x_1.1.2, x_1.2))
  --> C : ℝ
  --> le : ∀ (x_1 : (S × S) × Y), ‖f (U.source x x_1.1.1, x_1.2) * (starRingEnd ℂ) (g (U.source y x_1.1.2, x_1.2))‖ ≤ C
  refine .trans (congrArg _ (funext fun z => ?_))
    (Weight.integral_avg_of_bounded _ h fun s z => le (s, z))
  --> z : Y
  --> ⊢ … = ((U.weight x).prod { μ := (U.weight y).μ, density := fun s => (starRingEnd ℂ) ((U.weight y).density s), sigmaFinite := ⋯, integrable := ⋯ }).avg fun x_1 => f (U.source x x_1.1, z) * (starRingEnd ℂ) (g (U.source y x_1.2, z))
  rw [Weight.avg_prod_mul _ _ (fun s => f (U.source x s, z)) fun s => conj (g (U.source y s, z))]
  --> ⊢ … = ((U.weight x).avg fun s => f (U.source x s, z)) * ….avg fun s => (starRingEnd ℂ) (g (U.source y s, z))
  simp only [apply, Weight.avg, ← integral_conj, map_mul]

/-- The operator on the first particle comes out of an integral over some of the others, whose
positions are `v z` in the ket and `w z` in the bra. -/
theorem integral_each_vecCons {ν : Measure Y} [IsFiniteMeasure ν] {F G : (Fin (N + 1) → X) → ℂ}
    (hF : IsBdd F) (hG : IsBdd G) {v w : Y → Fin N → X} (hv : Measurable v)
    (hw : Measurable w) (x y : X) :
    ∫ z, U.each F (vecCons x (v z)) * conj (U.each G (vecCons y (w z))) ∂ν =
      U.sandwich (fun a b => ∫ z, U.each (fun z => F (vecCons a z)) (v z) *
        conj (U.each (fun z => G (vecCons b z)) (w z)) ∂ν) x y := by
  simp only [U.each_vecCons hF, U.each_vecCons hG]
  --> ⊢ ∫ (z : Y), U.apply (fun a => …) x * (starRingEnd ℂ) (U.apply (fun a => U.each (fun z => G (vecCons a z)) (w z)) y) ∂ν = U.sandwich (fun a b => ∫ (z : Y), U.each (fun z => F (vecCons a z)) (v z) * … ∂ν) x y
  exact U.integral_apply_mul (ν := ν)
    ((U.isBdd_each (hF.comp fun p => vecCons p.1 p.2)).comp fun p => (p.1, v p.2))
    ((U.isBdd_each (hG.comp fun p => vecCons p.1 p.2)).comp fun p => (p.1, w p.2)) x y

variable {U} [IsFiniteMeasure μ] [Nonempty X] {D : (X → ℂ) → Prop} (hU : U.IsIsometry μ D)
  {F G : (Fin N → X) → ℂ} (hF : InDomain D F) (hG : InDomain D G)
include hU hF hG

/-- An isometry for one particle is one for any number. -/
theorem integral_each_mul :
    ∫ z, U.each F z * conj (U.each G z) ∂.pi (fun _ => μ) =
      ∫ z, F z * conj (G z) ∂.pi fun _ => μ := by
  induction N with
  --> F G : (Fin 0 → X) → ℂ
  --> ⊢ (∫ (z : Fin 0 → X), … ∂Measure.pi fun x => μ) = ∫ (z : Fin 0 → X), F z * (starRingEnd ℂ) (G z) ∂Measure.pi fun x => μ
  | zero => simp only [each_zero]
  | succ N ih =>
    --> ih : ∀ {F G : (Fin N → X) → ℂ}, InDomain D F → InDomain D G → (∫ (z : Fin N → X), U.each F z * (starRingEnd ℂ) (U.each G z) ∂Measure.pi fun x => μ) = ∫ (z : Fin N → X), F z * (starRingEnd ℂ) (G z) ∂Measure.pi fun x => μ
    --> F G : (Fin (N + 1) → X) → ℂ
    --> ⊢ (∫ (z : Fin (N + 1) → X), … ∂Measure.pi fun x => μ) = ∫ (z : Fin (N + 1) → X), F z * (starRingEnd ℂ) (G z) ∂Measure.pi fun x => μ
    have all {F : (Fin (N + 1) → X) → ℂ} (h : InDomain D F) : IsBdd (U.each F) :=
      (U.isBdd_each (h.comp Prod.snd)).comp fun z => ((), z)
    have hf := hF.comp fun p : X × _ => vecCons p.1 p.2
    --> hf : IsBdd fun y => F (vecCons y.1 y.2)
    have hg := hG.comp fun p : X × _ => vecCons p.1 p.2
    --> hg : IsBdd fun y => G (vecCons y.1 y.2)
    rw [integral_eq_integral_vecCons (μ := μ) (integrable_mul_conj (all hF) (all hG)),
      integral_eq_integral_vecCons (μ := μ) (integrable_mul_conj hF.1 hG.1)]
    -- By induction only the first particle is moved. We then integrate over it first.
    --> ⊢ ∫ (x : X), ∫ (z : Fin N → X), U.each F (vecCons x z) * (starRingEnd ℂ) (U.each G (vecCons x z)) ∂Measure.pi fun x => μ ∂μ = ∫ (x : X), ∫ (z : Fin N → X), F (vecCons x z) * (starRingEnd ℂ) (G (vecCons x z)) ∂Measure.pi fun x => μ ∂μ
    simp only [U.integral_each_vecCons hF.1 hG.1 measurable_id' measurable_id',
      ih (hF.tail _) (hG.tail _), ← U.integral_apply_mul hf hg]
    --> ⊢ ∫ (x : X), ∫ (z : Fin N → X), U.apply (fun a => F (vecCons a z)) x * (starRingEnd ℂ) (U.apply (fun b => G (vecCons b z)) x) ∂Measure.pi fun x => μ ∂μ = …
    rw [integral_integral_swap (by exact integrable_mul_conj (U.isBdd_apply hf) (U.isBdd_apply hg)),
      integral_integral_swap (μ := μ) (by exact integrable_mul_conj hf hg)]
    --> ⊢ (∫ (y : Fin N → X), ∫ (x : X), U.apply (fun a => F (vecCons a y)) x * (starRingEnd ℂ) (U.apply (fun b => G (vecCons b y)) x) ∂μ ∂Measure.pi fun x => μ) = ∫ (y : Fin N → X), ∫ (x : X), F (vecCons x y) * (starRingEnd ℂ) (G (vecCons x y)) ∂μ ∂Measure.pi fun x => μ
    exact congrArg _ (funext fun z => hU _ _ (hF.head z) (hG.head z))

/-- **A one-body unitary conjugates every density matrix.** -/
theorem densityMatrix_each (hN : N = k + M) (x y : Fin k → X) :
    densityMatrix μ hN (U.each F) (U.each G) x y = U.conjugate (densityMatrix μ hN F G) x y := by
  unfold densityMatrix
  -- Take the operators of the held particles out of the integral, one at a time. Those that remain
  -- cancel by unitarity.
  --> ⊢ (∫ (z : Fin M → X), U.each F (vecAppend hN x z) * (starRingEnd ℂ) (U.each G (vecAppend hN y z)) ∂Measure.pi fun x => μ) = U.conjugate (fun x y => ∫ (z : Fin M → X), F (vecAppend hN x z) * (starRingEnd ℂ) (G (vecAppend hN y z)) ∂Measure.pi fun x => μ) x y
  induction k generalizing N with
  | zero =>
    --> hN : N = 0 + M;  x y : Fin 0 → X
    obtain rfl : N = M := by omega
    --> ⊢ (∫ (z : Fin N → X), … ∂Measure.pi fun x => μ) = U.conjugate (fun x y => ∫ (z : Fin N → X), … ∂Measure.pi fun x => μ) x y
    simpa [conjugate, Matrix.empty_eq x, Matrix.empty_eq y] using integral_each_mul hU hF hG
  | succ k ih =>
    --> ih : ∀ {N : ℕ} {F G : (Fin N → X) → ℂ}, InDomain D F → InDomain D G → ∀ (hN : N = k + M) (x y : Fin k → X), (∫ (z : Fin M → X), U.each F (vecAppend hN x z) * (starRingEnd ℂ) (U.each G (vecAppend hN y z)) ∂Measure.pi fun x => μ) = U.conjugate (fun x y => ∫ (z : Fin M → X), F (vecAppend hN x z) * (starRingEnd ℂ) (G (vecAppend hN y z)) ∂Measure.pi fun x => μ) x y
    --> hN : N = k + 1 + M;  x y : Fin (k + 1) → X
    obtain rfl : N = k + M + 1 := by omega
    have held (x : Fin k → X) : Measurable fun z : Fin M → X => vecAppend rfl x z :=
      measurable_pi_iff.2
        (Fin.addCases (by simp [vecAppend]) (by simp [vecAppend, measurable_pi_apply]))
    rw [← Matrix.cons_head_tail x, ← Matrix.cons_head_tail y]
    --> ⊢ (∫ (z : Fin M → X), U.each F (vecAppend hN (vecCons (Matrix.vecHead x) (vecTail x)) z) * (starRingEnd ℂ) (U.each G (vecAppend hN (vecCons (Matrix.vecHead y) (vecTail y)) z)) ∂Measure.pi fun x => μ) = U.conjugate … (vecCons (Matrix.vecHead x) (vecTail x)) (vecCons (Matrix.vecHead y) (vecTail y))
    simp only [conjugate, Matrix.cons_vecAppend, Matrix.tail_cons, Matrix.cons_val_zero,
      U.integral_each_vecCons hF.1 hG.1 (held _) (held _), ih (hF.tail _) (hG.tail _)]

end OneBody

end Jellium.ManyBody

end

end Jellium.Upper.Kick.AnyOrbitals

section Jellium.Upper.Kick.OneBody

/-!
# The Fermi projection on `L²(ℝ³)`

The infinite Fermi sea has no wave function, but all its correlations can be written with two kinds
of operators on one electron. These are the projection `P` on the momenta below `kF` (`fermiProj`),
and the multiplications by functions of the position (`mulOp`). We write `Q = 1 - P`, and `P(x - y)`
for the kernel of `P`, so that `P(0)` is the density of one spin.

The vectors `fermiVec kF x = P(· - x)` span the Fermi sea, and reproduce that kernel. So the
compression `P g P` of a multiplication is `∫ g(x) |P(· - x)⟩⟨P(· - x)| dx`, which we call the
`mixture` of these vectors with the weight `g` (`fermiProj_mulOp_fermiProj`). This gives its trace
and its Hilbert-Schmidt products as integrals.
-/

open MeasureTheory Filter Topology Metric Jellium.Math
open scoped Shortcuts ComplexConjugate ComplexInnerProductSpace Real

namespace Jellium.Kick

/-- The space `L²(ℝ³)`. It is a type of its own to make instance search fast. -/
def Orbital : Type := Lp ℂ 2 (volume : Measure Space)

namespace Orbital

noncomputable instance : NormedAddCommGroup Orbital :=
  inferInstanceAs (NormedAddCommGroup (Lp ℂ 2 (volume : Measure Space)))

noncomputable instance : InnerProductSpace ℂ Orbital :=
  inferInstanceAs (InnerProductSpace ℂ (Lp ℂ 2 (volume : Measure Space)))

instance : CompleteSpace Orbital := Lp.instCompleteSpace

instance : SecondCountableTopology Orbital :=
  have : Fact ((2 : ENNReal) ≠ ⊤) := ⟨by simp⟩
  Lp.SecondCountableTopology

/-- The values of an orbital. -/
noncomputable def toFun (v : Orbital) : Space → ℂ := (v.1 : Space →ₘ[volume] ℂ)

theorem exists_toFun_eq {f : Space → ℂ} (hf : MemLp f 2) : ∃ v : Orbital, v.toFun =ᵐ[volume] f :=
  ⟨hf.toLp, hf.coeFn_toLp⟩

theorem ext {v w : Orbital} (h : v.toFun =ᵐ[volume] w.toFun) : v = w := Lp.ext h

theorem memLp (v : Orbital) : MemLp v.toFun 2 := Lp.memLp v

theorem toFun_add (v w : Orbital) : (v + w).toFun =ᵐ[volume] v.toFun + w.toFun := Lp.coeFn_add v w

theorem toFun_smul (c : ℂ) (v : Orbital) : (c • v).toFun =ᵐ[volume] c • v.toFun := Lp.coeFn_smul c v

theorem inner_eq (v w : Orbital) : ⟪v, w⟫ = ∫ x, w.toFun x * conj (v.toFun x) := L2.inner_def v w

theorem norm_le_mul {v w : Orbital} {C : ℝ} (h : ∀ᵐ x, ‖v.toFun x‖ ≤ C * ‖w.toFun x‖) :
    ‖v‖ ≤ C * ‖w‖ :=
  Lp.norm_le_mul_norm_of_ae_le_mul h

theorem tendstoInMeasure {w : ℕ → Orbital} {v : Orbital} (h : Tendsto w atTop (𝓝 v)) :
    TendstoInMeasure volume (fun n => (w n).toFun) atTop v.toFun :=
  tendstoInMeasure_of_tendsto_Lp (p := 2) h

theorem exists_mulOp (g : Space → ℂ) :
    ∃ A : Orbital →L[ℂ] Orbital,
      MemLp g ⊤ → ∀ v, (A v).toFun =ᵐ[volume] fun x => g x * v.toFun x := by
  by_cases hg : MemLp g ⊤
  --> hg : MemLp g ⊤ volume
  · exact ⟨(ContinuousLinearMap.mul ℂ ℂ).holderL volume ⊤ 2 2 hg.toLp, fun _ v =>
      ((ContinuousLinearMap.mul ℂ ℂ).coeFn_holder (r := 2) hg.toLp v).trans
        (hg.coeFn_toLp.mul .rfl)⟩
  --> hg : ¬MemLp g ⊤ volume
  · exact ⟨0, (absurd · hg)⟩

end Orbital

attribute [irreducible] Orbital.toFun

/-- Multiplication by a bounded function. For an unbounded one, the operator is unspecified. -/
noncomputable def mulOp (g : Space → ℂ) : Orbital →L[ℂ] Orbital := (Orbital.exists_mulOp g).choose

variable {g g' : Space → ℂ}

theorem toFun_mulOp (hg : MemLp g ⊤) (v : Orbital) :
    (mulOp g v).toFun =ᵐ[volume] fun x => g x * v.toFun x :=
  (Orbital.exists_mulOp g).choose_spec hg v

theorem mulOp_const (c : ℂ) : mulOp (fun _ => c) = c • 1 :=
  ContinuousLinearMap.ext fun v =>
    Orbital.ext ((toFun_mulOp (memLp_top_const c) v).trans (v.toFun_smul c).symm)

theorem mulOp_add (hg : MemLp g ⊤) (hg' : MemLp g' ⊤) :
    mulOp (fun x => g x + g' x) = mulOp g + mulOp g' :=
  ContinuousLinearMap.ext fun v =>
    Orbital.ext <| (toFun_mulOp (hg.add hg') v).trans <| .symm <| (Orbital.toFun_add _ _).trans <|
      ((toFun_mulOp hg v).add (toFun_mulOp hg' v)).trans <| .of_forall fun _ => (add_mul ..).symm

theorem mulOp_sub (hg : MemLp g ⊤) (hg' : MemLp g' ⊤) :
    mulOp (fun x => g x - g' x) = mulOp g - mulOp g' :=
  eq_sub_of_add_eq ((mulOp_add (hg.sub hg') hg').symm.trans (congrArg _ (sub_add_cancel g g')))

theorem mulOp_mul (hg : MemLp g ⊤) (hg' : MemLp g' ⊤) :
    mulOp (fun x => g x * g' x) = mulOp g * mulOp g' := by
  refine ContinuousLinearMap.ext fun v => Orbital.ext ?_
  --> v : Orbital  ⊢ ((mulOp fun x => g x * g' x) v).toFun =ᵐ[volume] ((mulOp g * mulOp g') v).toFun
  filter_upwards [toFun_mulOp (hg.fun_mul hg') v, toFun_mulOp hg (mulOp g' v), toFun_mulOp hg' v]
    with x h₁ h₂ h₃
  --> x : Space;  h₁ : ((mulOp fun i => g i * g' i) v).toFun x = g x * g' x * v.toFun x
  --> h₂ : ((mulOp g) ((mulOp g') v)).toFun x = g x * ((mulOp g') v).toFun x
  --> h₃ : ((mulOp g') v).toFun x = g' x * v.toFun x
  --> ⊢ ((mulOp fun x => g x * g' x) v).toFun x = ((mulOp g * mulOp g') v).toFun x
  rw [mul_apply_eq_comp, h₁, h₂, h₃, mul_assoc]

theorem memLp_conj (hg : MemLp g ⊤) : MemLp (fun x => conj (g x)) ⊤ := hg.star

/-- The adjoint of a multiplication operator. -/
theorem star_mulOp (hg : MemLp g ⊤) : star (mulOp g) = mulOp fun x => conj (g x) := by
  refine ContinuousLinearMap.ext fun w => ext_inner_left ℂ fun v => ?_
  --> w v : Orbital  ⊢ ⟪v, (star (mulOp g)) w⟫ = ⟪v, (mulOp fun x => (starRingEnd ℂ) (g x)) w⟫
  rw [inner_star_apply, Orbital.inner_eq, Orbital.inner_eq]
  --> ⊢ ∫ (x : Space), w.toFun x * (starRingEnd ℂ) (((mulOp g) v).toFun x) = ∫ (x : Space), (… w).toFun x * (starRingEnd ℂ) (v.toFun x)
  refine integral_congr_ae ?_
  --> ⊢ (fun x => …) =ᵐ[volume] fun x => …
  filter_upwards [toFun_mulOp hg v, toFun_mulOp (memLp_conj hg) w] with x h₁ h₂
  --> x : Space;  h₁ : ((mulOp g) v).toFun x = g x * v.toFun x
  --> h₂ : ((mulOp fun x => (starRingEnd ℂ) (g x)) w).toFun x = (starRingEnd ℂ) (g x) * w.toFun x
  --> ⊢ w.toFun x * (starRingEnd ℂ) (((mulOp g) v).toFun x) = ((mulOp fun x => (starRingEnd ℂ) (g x)) w).toFun x * (starRingEnd ℂ) (v.toFun x)
  rw [h₁, h₂, map_mul, mul_left_comm, mul_assoc]

theorem norm_mulOp_le (hg : MemLp g ⊤) {C : ℝ} (hC : ∀ x, ‖g x‖ ≤ C) : ‖mulOp g‖ ≤ C :=
  ContinuousLinearMap.opNorm_le_bound _ ((norm_nonneg _).trans (hC 0)) fun v =>
    Orbital.norm_le_mul <| (toFun_mulOp hg v).mono fun x h => h ▸ norm_mul_le_of_le (hC x) le_rfl

/-! ### The kernel of the Fermi sea -/

variable (kF : ℝ) (x y : Space)

/-- The kernel `P(r)` of the projection onto momenta below `kF`. -/
noncomputable def fermiKernel (r : Space) : ℝ := (freeDensityMatrix kF r).re

/-- The Fermi sea is isotropic. -/
theorem freeDensityMatrix_map (U : Space ≃ₗᵢ[ℝ] Space) :
    freeDensityMatrix kF (U x) = freeDensityMatrix kF x := by
  rw [freeDensityMatrix,
    ← U.measurePreserving.setIntegral_preimage_emb U.toHomeomorph.measurableEmbedding,
    U.preimage_ball, map_zero]
  --> ⊢ ((2 * π) ^ 3)⁻¹ • ∫ (x_1 : Space) in ball 0 kF, Complex.exp (↑(inner ℝ (U x_1) (U x)) * Complex.I) ∂volume = freeDensityMatrix kF x
  simp only [U.inner_map_map, freeDensityMatrix]

theorem fermiKernel_map (U : Space ≃ₗᵢ[ℝ] Space) : fermiKernel kF (U x) = fermiKernel kF x := by
  rw [fermiKernel, freeDensityMatrix_map, fermiKernel]

theorem fermiKernel_neg : fermiKernel kF (-x) = fermiKernel kF x := fermiKernel_map kF x (.neg ℝ)

theorem fermiKernel_sub_comm : fermiKernel kF (x - y) = fermiKernel kF (y - x) := by
  rw [← fermiKernel_neg, neg_sub]

/-- The density matrix of the sea is real. -/
theorem ofReal_fermiKernel : fermiKernel kF x = freeDensityMatrix kF x := by
  refine Complex.conj_eq_iff_re.1 (.trans ?_ (freeDensityMatrix_map kF x (.neg ℝ)))
  --> ⊢ (starRingEnd ℂ) (freeDensityMatrix kF x) = freeDensityMatrix kF ((LinearIsometryEquiv.neg ℝ) x)
  simp only [freeDensityMatrix, Complex.real_smul, map_mul, Complex.conj_ofReal, ← integral_conj,
    ← Complex.exp_conj, Complex.conj_I, LinearIsometryEquiv.coe_neg, inner_neg_right,
    Complex.ofReal_neg, neg_mul, mul_neg]

/-- The density of one spin. -/
theorem fermiKernel_zero {kF : ℝ} (hk : 0 ≤ kF) : fermiKernel kF 0 = kF ^ 3 / (6 * π ^ 2) := by
  simp only [fermiKernel, freeDensityMatrix, inner_zero_right, Complex.ofReal_zero, zero_mul,
    Complex.exp_zero, setIntegral_const, volume_real_ball_space hk, Complex.smul_re, Complex.one_re,
    smul_eq_mul]
  --> ⊢ ((2 * π) ^ 3)⁻¹ * (kF ^ 3 * (π * 4 / 3) * 1) = kF ^ 3 / (6 * π ^ 2)
  field

/-- The function `P(· - y)` in momentum space: a plane wave, cut off at the Fermi surface. -/
noncomputable def fermiWave : Space → ℂ :=
  (ball 0 kF).indicator fun k => ((2 * π) ^ 3)⁻¹ • fourierWave k (-y)

theorem memLp_fermiWave (p : ENNReal) : MemLp (fermiWave kF y) p := by
  have : Fact (volume (ball (0 : Space) kF) < ⊤) := ⟨measure_ball_lt_top⟩
  have hc : Continuous (fourierWave · (-y)) := by unfold fourierWave; /-> ⊢ Continuous fun x => Complex.exp (↑(-inner ℝ x (-y)) * Complex.I) -/ fun_prop
  exact (memLp_indicator_iff_restrict measurableSet_ball.nullMeasurableSet).2 <|
    .const_smul (f := (fourierWave · (-y)))
      (.of_bound hc.aestronglyMeasurable 1 (.of_forall fun _ => (norm_fourierWave _ _).le))
      ((2 * π) ^ 3)⁻¹

theorem integrable_fermiWave : Integrable (fermiWave kF y) :=
  memLp_one_iff_integrable.1 (memLp_fermiWave kF y 1)

/-- The kernel of `P` is the Fourier transform of the Fermi ball. -/
theorem hat_fermiWave : hat (fermiWave kF y) = fun x => (fermiKernel kF (x - y) : ℂ) := by
  ext x
  --> x : Space  ⊢ hat (fermiWave kF y) x = ↑(fermiKernel kF (x - y))
  simp only [hat, fermiWave, ← Set.indicator_mul_right _ (fourierWave x), mul_smul_comm,
    integral_indicator measurableSet_ball, integral_smul]
  --> ⊢ ((2 * π) ^ 3)⁻¹ • ∫ (a : Space) in ball 0 kF, fourierWave x a * fourierWave a (-y) = ↑(fermiKernel kF (x - y))
  simp only [fourierWave_comm x, ← fourierWave_add, ← sub_eq_add_neg, ← fermiKernel_neg kF (x - y)]
  --> ⊢ ((2 * π) ^ 3)⁻¹ • ∫ (a : Space) in ball 0 kF, fourierWave a (x - y) = ↑(fermiKernel kF (-(x - y)))
  simp only [ofReal_fermiKernel, freeDensityMatrix, fourierWave, inner_neg_right]

@[fun_prop]
theorem continuous_fermiKernel : Continuous (fermiKernel kF) := by
  simpa only [hat_fermiWave, sub_zero, Complex.ofReal_re] using
    Complex.continuous_re.comp' (continuous_hat (integrable_fermiWave kF 0))

theorem memLp_fermiKernel : MemLp (fun x => (fermiKernel kF (x - y) : ℂ)) 2 :=
  hat_fermiWave kF y ▸ memLp_hat (integrable_fermiWave kF y) (memLp_fermiWave kF y 2)

/-- `P` reproduces the functions whose momenta lie in the Fermi ball. -/
theorem integral_fermiKernel_mul_hat (h₁ : Integrable g) (h₂ : MemLp g 2)
    (h₀ : ∀ k ∉ ball 0 kF, g k = 0) : ∫ z, fermiKernel kF (z - x) * hat g z = hat g x := by
  have h := integral_conj_hat_mul (integrable_fermiWave kF x) (memLp_fermiWave kF x 2) h₁ h₂
  --> h : ∫ (k : Space), (starRingEnd ℂ) (hat (fermiWave kF x) k) * hat g k = (2 * π) ^ 3 • ∫ (x_1 : Space), (starRingEnd ℂ) (fermiWave kF x x_1) * g x_1
  simp only [hat_fermiWave, Complex.conj_ofReal] at h
  --> h : ∫ (k : Space), ↑(fermiKernel kF (k - x)) * hat g k = …
  rw [h, ← integral_smul]
  --> ⊢ ∫ (a : Space), (2 * π) ^ 3 • ((starRingEnd ℂ) (fermiWave kF x a) * g a) = hat g x
  refine integral_congr_ae (.of_forall fun k => ?_)
  --> k : Space  ⊢ (fun a => …) k = (fun x_1 => fourierWave x x_1 * g x_1) k
  by_cases hk : k ∈ ball 0 kF
  --> hk : k ∈ ball 0 kF
  · simp only [fermiWave, Set.indicator_of_mem hk, RCLike.conj_smul, conj_fourierWave, neg_neg,
      smul_mul_assoc, fourierWave_comm x]
    --> ⊢ (2 * π) ^ 3 • ((2 * π) ^ 3)⁻¹ • (fourierWave k x * g k) = fourierWave k x * g k
    exact smul_inv_smul₀ (by positivity) _
  --> hk : k ∉ ball 0 kF
  · simp only [h₀ k hk, mul_zero, smul_zero]

/-- `P` is the kernel of a projection. -/
theorem integral_fermiKernel_mul :
    ∫ z, fermiKernel kF (z - x) * fermiKernel kF (z - y) = fermiKernel kF (x - y) := by
  simpa only [hat_fermiWave, ← Complex.ofReal_mul, integral_complex_ofReal, Complex.ofReal_inj]
    using integral_fermiKernel_mul_hat kF x (integrable_fermiWave kF y) (memLp_fermiWave kF y 2)
      fun _ h => Set.indicator_of_notMem h _

theorem integrable_fermiKernel_sq : Integrable fun r => fermiKernel kF r ^ 2 := by
  simpa using (memLp_fermiKernel kF 0).norm.integrable_sq

/-- The exchange hole `P(r)² / P(0)` contains exactly one electron. -/
theorem integral_fermiKernel_sq : ∫ z, fermiKernel kF (z - x) ^ 2 = fermiKernel kF 0 := by
  simpa only [sq, sub_self] using integral_fermiKernel_mul kF x x

/-! ### The projection -/

/-- The orbital `P(· - y)`, which is the most concentrated at `y` of all those in the sea. It isn't
normalised. -/
noncomputable def fermiVec : Orbital := (Orbital.exists_toFun_eq (memLp_fermiKernel kF y)).choose

theorem toFun_fermiVec : (fermiVec kF y).toFun =ᵐ[volume] fun x => fermiKernel kF (x - y) :=
  (Orbital.exists_toFun_eq (memLp_fermiKernel kF y)).choose_spec

/-- The kernel of `P g P`. -/
theorem inner_fermiVec_mulOp (hg : MemLp g ⊤) :
    ⟪fermiVec kF x, mulOp g (fermiVec kF y)⟫ =
      ∫ z, g z * (fermiKernel kF (z - x) * fermiKernel kF (z - y)) := by
  refine (Orbital.inner_eq _ _).trans (integral_congr_ae ?_)
  --> ⊢ (fun x_1 => ((mulOp g) (fermiVec kF y)).toFun x_1 * (starRingEnd ℂ) ((fermiVec kF x).toFun x_1)) =ᵐ[volume] fun z => …
  filter_upwards [toFun_mulOp hg (fermiVec kF y), toFun_fermiVec kF x, toFun_fermiVec kF y]
    with z h₁ h₂ h₃
  --> z : Space;  h₁ : ((mulOp g) (fermiVec kF y)).toFun z = g z * (fermiVec kF y).toFun z
  --> h₂ : (fermiVec kF x).toFun z = ↑(fermiKernel kF (z - x))
  --> h₃ : (fermiVec kF y).toFun z = ↑(fermiKernel kF (z - y))
  --> ⊢ ((mulOp g) (fermiVec kF y)).toFun z * (starRingEnd ℂ) ((fermiVec kF x).toFun z) = …
  rw [h₁, h₂, h₃, Complex.conj_ofReal, mul_right_comm, mul_assoc]

/-- The kernel reproduces itself: `P² = P`. -/
theorem inner_fermiVec : ⟪fermiVec kF x, fermiVec kF y⟫ = fermiKernel kF (x - y) := by
  simpa only [mulOp_const, one_smul, one_apply_eq_self, one_mul, ← Complex.ofReal_mul,
      integral_complex_ofReal, integral_fermiKernel_mul] using
    inner_fermiVec_mulOp kF x y (memLp_top_const 1)

theorem norm_fermiVec_sq : ‖fermiVec kF x‖ ^ 2 = fermiKernel kF 0 := by
  rw [← inner_self_eq_norm_sq (𝕜 := ℂ), inner_fermiVec, sub_self, RCLike.re_to_complex,
    Complex.ofReal_re]

@[fun_prop]
theorem continuous_fermiVec : Continuous (fermiVec kF) := by
  refine continuous_iff_continuous_dist.2 (.congr (.sqrt ?_) fun _ => Real.sqrt_sq dist_nonneg)
  --> ⊢ Continuous fun x => dist (fermiVec kF x.1) (fermiVec kF x.2) ^ 2
  simp only [dist_eq_norm, norm_sub_sq (𝕜 := ℂ), norm_fermiVec_sq, inner_fermiVec]
  --> ⊢ Continuous fun x => fermiKernel kF 0 - 2 * RCLike.re ↑(fermiKernel kF (x.1 - x.2)) + fermiKernel kF 0
  fun_prop

/-- The orbitals `P(· - x)` are measurable in `x`, and their squared norms are at most the
density. -/
theorem isFrame_fermiVec : IsFrame (fermiVec kF) (fermiKernel kF 0) :=
  ⟨(continuous_fermiVec kF).stronglyMeasurable, fun x => (norm_fermiVec_sq kF x).le⟩

theorem abs_fermiKernel_le : |fermiKernel kF x| ≤ fermiKernel kF 0 := by
  simpa only [inner_fermiVec, sub_zero, Complex.norm_real, Real.norm_eq_abs] using
    (isFrame_fermiVec kF).norm_inner_le x 0

/-- The projection `P` onto the Fermi sea. -/
noncomputable def fermiProj : Orbital →L[ℂ] Orbital :=
  (Submodule.span ℂ (.range (fermiVec kF))).topologicalClosure.starProjection

theorem isStarProjection_fermiProj : IsStarProjection (fermiProj kF) :=
  isStarProjection_starProjection

theorem star_fermiProj : star (fermiProj kF) = fermiProj kF := (isStarProjection_fermiProj kF).2

theorem fermiProj_mul_self : fermiProj kF * fermiProj kF = fermiProj kF :=
  (isStarProjection_fermiProj kF).1

theorem fermiProj_fermiVec : fermiProj kF (fermiVec kF x) = fermiVec kF x :=
  Submodule.starProjection_eq_self_iff.2
    (Submodule.le_topologicalClosure _ (Submodule.subset_span ⟨x, rfl⟩))

theorem inner_fermiVec_fermiProj (v : Orbital) :
    ⟪fermiVec kF x, fermiProj kF v⟫ = ⟪fermiVec kF x, v⟫ := by
  rw [← star_fermiProj, inner_star_apply, fermiProj_fermiVec]

/-- A linear map is determined on the Fermi sea by its values on the vectors `fermiVec`. -/
theorem apply_fermiProj_eq {E : Type*} [NormedAddCommGroup E] [NormedSpace ℂ E]
    {f f' : Orbital →L[ℂ] E} (h : ∀ x, f (fermiVec kF x) = f' (fermiVec kF x)) (v : Orbital) :
    f (fermiProj kF v) = f' (fermiProj kF v) :=
  ContinuousLinearMap.eqOn_closure_span (s := .range (fermiVec kF)) (Set.forall_mem_range.2 h)
    (Submodule.starProjection_apply_mem (Submodule.topologicalClosure _) v)

attribute [irreducible] mulOp fermiVec fermiProj

/-- `P g P` is an integral of operators of rank one. -/
theorem fermiProj_mulOp_fermiProj (hg : MemLp g ⊤) (hi : Integrable g) :
    fermiProj kF * mulOp g * fermiProj kF = mixture volume (fermiVec kF) g := by
  have hm := (isFrame_fermiVec kF).inner_mixture hi
  -- Both sides have the same entries between the orbitals `P(· - x)`. We extend this to the whole
  -- sea, first in the ket and then in the bra.
  --> hm : ∀ (v w : Orbital), ⟪v, (mixture volume (fermiVec kF) g) w⟫ = ∫ (x : Space), g x * (⟪fermiVec kF x, w⟫ * ⟪v, fermiVec kF x⟫) ∂volume
  have h₁ (x) := apply_fermiProj_eq kF (f := innerSL ℂ (fermiVec kF x) ∘L mulOp g)
    (f' := innerSL ℂ (fermiVec kF x) ∘L mixture volume (fermiVec kF) g) fun y => by
      --> x y : Space
      --> ⊢ ((innerSL ℂ) (fermiVec kF x) ∘SL mulOp g) (fermiVec kF y) = ((innerSL ℂ) (fermiVec kF x) ∘SL mixture volume (fermiVec kF) g) (fermiVec kF y)
      simp only [ContinuousLinearMap.comp_apply, innerSL_apply_apply, hm, inner_fermiVec,
        inner_fermiVec_mulOp kF x y hg, fermiKernel_sub_comm kF x, mul_comm]
  --> h₁ : ∀ (x : Space) (v : Orbital), ((innerSL ℂ) (fermiVec kF x) ∘SL mulOp g) ((fermiProj kF) v) = ((innerSL ℂ) (fermiVec kF x) ∘SL mixture volume (fermiVec kF) g) ((fermiProj kF) v)
  refine ContinuousLinearMap.ext fun w => ext_inner_left ℂ fun v => ?_
  --> w v : Orbital
  --> ⊢ ⟪v, (fermiProj kF * mulOp g * fermiProj kF) w⟫ = ⟪v, (mixture volume (fermiVec kF) g) w⟫
  have h₂ := apply_fermiProj_eq kF (f := innerSL ℂ (mulOp g (fermiProj kF w)))
    (f' := innerSL ℂ (mixture volume (fermiVec kF) g (fermiProj kF w)))
  --> h₂ : (∀ (x : Space), ((innerSL ℂ) ((mulOp g) ((fermiProj kF) w))) (fermiVec kF x) = ((innerSL ℂ) ((mixture volume (fermiVec kF) g) ((fermiProj kF) w))) (fermiVec kF x)) → ∀ (v : Orbital), ((innerSL ℂ) ((mulOp g) ((fermiProj kF) w))) ((fermiProj kF) v) = ((innerSL ℂ) ((mixture volume (fermiVec kF) g) ((fermiProj kF) w))) ((fermiProj kF) v)
  simp only [ContinuousLinearMap.comp_apply, innerSL_apply_apply] at h₁ h₂
  --> h₁ : ∀ (x : Space) (v : Orbital), ⟪fermiVec kF x, (mulOp g) ((fermiProj kF) v)⟫ = ⟪fermiVec kF x, (mixture volume (fermiVec kF) g) ((fermiProj kF) v)⟫
  --> h₂ : (∀ (x : Space), ⟪(mulOp g) ((fermiProj kF) w), fermiVec kF x⟫ = ⟪(mixture volume (fermiVec kF) g) ((fermiProj kF) w), fermiVec kF x⟫) → ∀ (v : Orbital), ⟪(mulOp g) ((fermiProj kF) w), (fermiProj kF) v⟫ = ⟪(mixture volume (fermiVec kF) g) ((fermiProj kF) w), (fermiProj kF) v⟫
  have h₃ := congrArg conj (h₂ (fun x => by rw [← inner_conj_symm, h₁, inner_conj_symm]) v)
  --> h₃ : (starRingEnd ℂ) ⟪(mulOp g) ((fermiProj kF) w), (fermiProj kF) v⟫ = (starRingEnd ℂ) ⟪(mixture volume (fermiVec kF) g) ((fermiProj kF) w), (fermiProj kF) v⟫
  simpa only [inner_conj_symm, hm, inner_fermiVec_fermiProj, ← inner_star_apply (fermiProj kF) v,
    star_fermiProj, fermiProj_fermiVec, mul_apply_eq_comp] using h₃

/-- `P v` is the function `x ↦ ⟨P(· - x), v⟩`. -/
theorem toFun_fermiProj (v : Orbital) :
    (fermiProj kF v).toFun =ᵐ[volume] fun x => ⟪fermiVec kF x, v⟫ := by
  obtain ⟨w, hw, hlim⟩ := mem_closure_iff_seq_limit.1
    ((Submodule.span ℂ (.range (fermiVec kF))).topologicalClosure.starProjection_apply_mem v)
  --> w : ℕ → Orbital;  hw : ∀ (n : ℕ), w n ∈ ↑(Submodule.span ℂ (Set.range (fermiVec kF))).toAddSubmonoid
  --> hlim : Tendsto w atTop (𝓝 ((Submodule.span ℂ (Set.range (fermiVec kF))).topologicalClosure.starProjection v))
  rw [← fermiProj] at hlim
  -- The claim holds for finite combinations of the orbitals `P(· - y)`.
  --> hlim : Tendsto w atTop (𝓝 ((fermiProj kF) v))
  have h (u) (hu : u ∈ Submodule.span ℂ (.range (fermiVec kF))) :
      u.toFun =ᵐ[volume] fun x => ⟪fermiVec kF x, u⟫ := by
    induction hu using Submodule.span_induction with
    --> h : x✝ ∈ Set.range (fermiVec kF)  ⊢ x✝.toFun =ᵐ[volume] fun x => ⟪fermiVec kF x, x✝⟫
    | mem _ h => obtain ⟨y, rfl⟩ := h; /-> y : Space  ⊢ (fermiVec kF y).toFun =ᵐ[volume] fun x => ⟪fermiVec kF x, fermiVec kF y⟫ -/ simpa only [inner_fermiVec] using toFun_fermiVec kF y
    --> ⊢ Orbital.toFun 0 =ᵐ[volume] fun x => ⟪fermiVec kF x, 0⟫
    | zero => simpa only [zero_smul, inner_zero_right, ← Pi.zero_def] using v.toFun_smul 0
    --> u' : Orbital;  hy✝ : u' ∈ Submodule.span ℂ (Set.range (fermiVec kF))
    --> h : u.toFun =ᵐ[volume] fun x => ⟪fermiVec kF x, u⟫
    --> h' : u'.toFun =ᵐ[volume] fun x => ⟪fermiVec kF x, u'⟫
    --> ⊢ (u + u').toFun =ᵐ[volume] fun x => ⟪fermiVec kF x, u + u'⟫
    | add u u' _ _ h h' => simp only [inner_add_right]; /-> ⊢ (u + u').toFun =ᵐ[volume] fun x => ⟪fermiVec kF x, u⟫ + ⟪fermiVec kF x, u'⟫ -/ exact (u.toFun_add u').trans (h.add h')
    --> c : ℂ;  h : u.toFun =ᵐ[volume] fun x => ⟪fermiVec kF x, u⟫
    --> ⊢ (c • u).toFun =ᵐ[volume] fun x => ⟪fermiVec kF x, c • u⟫
    | smul c u _ h => simp only [inner_smul_right]; /-> ⊢ (c • u).toFun =ᵐ[volume] fun x => c * ⟪fermiVec kF x, u⟫ -/ exact (u.toFun_smul c).trans (h.const_smul c)
  -- Some sequence of those converges to `P v`, both in norm and almost everywhere.
  obtain ⟨n, hn, hae⟩ := (Orbital.tendstoInMeasure hlim).exists_seq_tendsto_ae
  --> n : ℕ → ℕ;  hn : StrictMono n
  --> hae : ∀ᵐ (x : Space), Tendsto (fun i => (w (n i)).toFun x) atTop (𝓝 (((fermiProj kF) v).toFun x))
  filter_upwards [hae, ae_all_iff.2 fun i => h _ (hw (n i))] with x h₁ h₂
  --> x : Space;  h₁ : Tendsto (fun i => (w (n i)).toFun x) atTop (𝓝 (((fermiProj kF) v).toFun x))
  --> h₂ : ∀ (i : ℕ), (w (n i)).toFun x = ⟪fermiVec kF x, w (n i)⟫
  --> ⊢ ((fermiProj kF) v).toFun x = ⟪fermiVec kF x, v⟫
  rw [← inner_fermiVec_fermiProj]
  --> ⊢ ((fermiProj kF) v).toFun x = ⟪fermiVec kF x, (fermiProj kF) v⟫
  exact tendsto_nhds_unique (h₁.congr h₂) (tendsto_const_nhds.inner (hlim.comp hn.tendsto_atTop))

end Jellium.Kick

end Jellium.Upper.Kick.OneBody

section Jellium.Upper.Kick.Moments

/-!
# Kicking the infinite Fermi sea

A *kick* multiplies the wave function by `u(z)` for each particle, where `|u| = 1` and `u - 1` is
integrable. Its expectation in the Fermi sea is the determinant of `T[u] = Q + P u P`, and its
expectations with `k` particles removed are the minors of `T[u]`. The map `T` would be
multiplicative but for the Hilbert-Schmidt operator `Q u P`, which creates particle-hole pairs.

Here `P` projects on the Fermi sea of one spin, and `Q = 1 - P`. We call those expectations the
*moments* of the sea. In infinite volume we define them by the determinants, and `Limit.lean` shows
that they are the limits of the true expectations on large tori.

## Main statements

* `IsKick.seaMoment_eq`: a moment is `det T[u]` times a determinant of entries of `T[u]⁻¹`.
* `IsKick.exists_log_norm_seaDet` gives `|det T[u]|` in terms of norms of `Q u P`, and
  `seaDet_cis_eq_norm` shows that `det T[u]` is positive for a weak kick whose phase is odd about
  some point.
* `IsKick.seaDet_mul`: the determinant of two kicks, relative to the product of their own.
-/

open MeasureTheory Filter Topology Jellium.Math
open scoped Shortcuts ComplexConjugate ComplexInnerProductSpace

namespace Jellium.Kick

variable (kF : ℝ) {g g' u v : Space → ℂ} {k : ℕ}

/-- The operator `Q g P`, whose entries are the amplitudes with which `g` lifts an electron out of
the sea. -/
noncomputable def excitation (g : Space → ℂ) : Orbital →L[ℂ] Orbital :=
  (1 - fermiProj kF) * (mulOp g * fermiProj kF)

/-- The Toeplitz operator `T[u] = Q + P u P`. It compresses `u` to the sea, and is 1 outside it. -/
noncomputable def toeplitz (u : Space → ℂ) : Orbital →L[ℂ] Orbital :=
  1 - fermiProj kF + fermiProj kF * mulOp u * fermiProj kF

/-- The moment `⟨ψ†(y₁) … ψ†(yₖ) ∏ u(zⱼ) ψ(xₖ) … ψ(x₁)⟩` of the Fermi sea of one spin. -/
noncomputable def seaMoment (u : Space → ℂ) (x y : Fin k → Space) : ℂ :=
  frameMoment volume (fermiVec kF) u x y

/-- The expectation `⟨∏ u(zⱼ)⟩` in the Fermi sea of one spin. -/
noncomputable def seaDet (u : Space → ℂ) : ℂ := seaMoment kF u ![] ![]

/-! ### Algebra -/

private theorem compression_mul {R : Type*} [Ring R] {P : R} (h : P * P = P) (a b : R) :
    P * a * (1 - P) * ((1 - P) * (b * P)) = P * (a * b) * P - P * a * P * (P * b * P) ∧
    1 - P + P * (a * b) * P =
      (1 - P + P * a * P) * (1 - P + P * b * P) + (P * (a * b) * P - P * a * P * (P * b * P)) := by
  have h' (x : R) : P * (P * x) = P * x := by rw [← mul_assoc, h]
  constructor <;>
    simp only [mul_add, add_mul, mul_sub, sub_mul, mul_assoc, one_mul, mul_one, h, h'] <;> abel

theorem star_excitation (hg : MemLp g ⊤) :
    star (excitation kF g) = fermiProj kF * mulOp (fun x => conj (g x)) * (1 - fermiProj kF) := by
  simp only [excitation, star_mul, star_sub, star_one, star_fermiProj, star_mulOp hg]

theorem star_toeplitz (hg : MemLp g ⊤) :
    star (toeplitz kF g) = toeplitz kF fun x => conj (g x) := by
  simp only [toeplitz, star_add, star_mul, star_sub, star_one, star_fermiProj, star_mulOp hg,
    mul_assoc]

theorem toeplitz_one : toeplitz kF (fun _ => 1) = 1 := by
  rw [toeplitz, mulOp_const, one_smul, mul_one, fermiProj_mul_self, sub_add_cancel]

/-- `T[u v] = T[u] T[v] + (P u Q) (Q v P)`. -/
theorem toeplitz_mul (hu : MemLp u ⊤) (hv : MemLp v ⊤) : toeplitz kF (fun x => u x * v x) =
    toeplitz kF u * toeplitz kF v + star (excitation kF fun x => conj (u x)) * excitation kF v := by
  obtain ⟨h₁, h₂⟩ := compression_mul (fermiProj_mul_self kF) (mulOp u) (mulOp v)
  --> h₁ : fermiProj kF * mulOp u * (1 - fermiProj kF) * ((1 - fermiProj kF) * (mulOp v * fermiProj kF)) = fermiProj kF * (mulOp u * mulOp v) * fermiProj kF - fermiProj kF * mulOp u * fermiProj kF * (fermiProj kF * mulOp v * fermiProj kF)
  --> h₂ : 1 - fermiProj kF + fermiProj kF * (mulOp u * mulOp v) * fermiProj kF = (1 - fermiProj kF + fermiProj kF * mulOp u * fermiProj kF) * (1 - fermiProj kF + fermiProj kF * mulOp v * fermiProj kF) + (fermiProj kF * (mulOp u * mulOp v) * fermiProj kF - fermiProj kF * mulOp u * fermiProj kF * (fermiProj kF * mulOp v * fermiProj kF))
  rw [star_excitation kF (memLp_conj hu)]
  --> ⊢ (toeplitz kF fun x => u x * v x) = toeplitz kF u * toeplitz kF v + (fermiProj kF * mulOp fun x => (starRingEnd ℂ) ((starRingEnd ℂ) (u x))) * (1 - fermiProj kF) * excitation kF v
  simpa only [Complex.conj_conj, excitation, toeplitz, mulOp_mul hu hv, h₁] using h₂

theorem excitation_sub (hg : MemLp g ⊤) (hg' : MemLp g' ⊤) :
    excitation kF (fun x => g x - g' x) = excitation kF g - excitation kF g' := by
  simp only [excitation, mulOp_sub hg hg', sub_mul (mulOp g), mul_sub]

/-- A constant excites nothing. -/
theorem excitation_sub_one (hu : MemLp u ⊤) : excitation kF (u · - 1) = excitation kF u := by
  rw [excitation_sub kF hu (memLp_top_const 1), sub_eq_self, excitation, mulOp_const, one_smul,
    one_mul, one_sub_mul, fermiProj_mul_self, sub_self]

/-! ### Hilbert-Schmidt products -/

section Products

variable (hg : MemLp g ⊤) (hi : Integrable g) (hg' : MemLp g' ⊤) (hi' : Integrable g')

include hi in
/-- The trace of `P g P`, which is the mean of `∑ g(zⱼ)`, is the density times `∫ g`. -/
theorem trace_mixture_fermiVec :
    trace (mixture volume (fermiVec kF) g) = (∫ x, g x) * fermiKernel kF 0 := by
  simp only [(isFrame_fermiVec kF).trace_mixture hi, inner_fermiVec, sub_self, integral_mul_const]

include hi hi' in
/-- The trace of `P g† P g' P`. -/
theorem hsInner_mixture_fermiVec :
    hsInner (mixture volume (fermiVec kF) g) (mixture volume (fermiVec kF) g') =
      ∫ x, g' x * ∫ y, conj (g y) * fermiKernel kF (y - x) ^ 2 := by
  rw [(isFrame_fermiVec kF).hsInner_mixture hi']
  --> ⊢ ∫ (x : Space), g' x * ⟪(mixture volume (fermiVec kF) g) (fermiVec kF x), fermiVec kF x⟫ ∂volume = …
  refine integral_congr_ae (.of_forall fun x => congrArg (g' x * ·) ?_)
  --> x : Space
  --> ⊢ ⟪(mixture volume (fermiVec kF) g) (fermiVec kF x), fermiVec kF x⟫ = ∫ (y : Space), (starRingEnd ℂ) (g y) * ↑(fermiKernel kF (y - x)) ^ 2
  rw [← inner_conj_symm, (isFrame_fermiVec kF).inner_mixture hi, ← integral_conj]
  --> ⊢ ∫ (x_1 : Space), (starRingEnd ℂ) (g x_1 * (⟪fermiVec kF x_1, fermiVec kF x⟫ * ⟪fermiVec kF x, fermiVec kF x_1⟫)) ∂volume = …
  simp only [inner_fermiVec, map_mul, Complex.conj_ofReal, sq, fermiKernel_sub_comm kF x]

include hg hi' in
theorem integrable_conj_mul : Integrable fun x => conj (g x) * g' x :=
  hi'.mul_of_top_right (memLp_conj hg)

include hg hg' hi' in
theorem star_mulOp_fermiProj_mul :
    star (mulOp g * fermiProj kF) * (mulOp g' * fermiProj kF) =
      mixture volume (fermiVec kF) fun x => conj (g x) * g' x := by
  rw [← fermiProj_mulOp_fermiProj kF ((memLp_conj hg).fun_mul hg') (integrable_conj_mul hg hi')]
  --> ⊢ … = (fermiProj kF * mulOp fun i => (starRingEnd ℂ) (g i) * g' i) * fermiProj kF
  simp only [mulOp_mul (memLp_conj hg) hg', star_mul, star_fermiProj, star_mulOp hg, mul_assoc]

include hg hg' hi' in
theorem hsInner_mulOp_fermiProj :
    hsInner (mulOp g * fermiProj kF) (mulOp g' * fermiProj kF) =
      (∫ x, conj (g x) * g' x) * fermiKernel kF 0 := by
  rw [hsInner, star_mulOp_fermiProj_mul kF hg hg' hi',
    trace_mixture_fermiVec kF (integrable_conj_mul hg hi')]

include hg hi

/-- `g P` is a Hilbert-Schmidt operator. -/
theorem isHS_mulOp_fermiProj : IsHS (mulOp g * fermiProj kF) := by
  refine IsTraceClass.isHS_of_star_mul_self ?_
  --> ⊢ IsTraceClass (star (mulOp g * fermiProj kF) * (mulOp g * fermiProj kF))
  rw [star_mulOp_fermiProj_mul kF hg hg hi]
  --> ⊢ IsTraceClass (mixture volume (fermiVec kF) fun x => (starRingEnd ℂ) (g x) * g x)
  exact (isFrame_fermiVec kF).isTraceClass_mixture (integrable_conj_mul hg hi)

/-- The trace of `P |g|² P` is the density times `∫ |g|²`. -/
theorem hsNorm_mulOp_fermiProj_sq :
    hsNorm (mulOp g * fermiProj kF) ^ 2 = (∫ x, ‖g x‖ ^ 2) * fermiKernel kF 0 := by
  simpa only [(isHS_mulOp_fermiProj kF hg hi).hsInner_self, Complex.conj_mul', ← Complex.ofReal_pow,
      integral_complex_ofReal, ← Complex.ofReal_mul, Complex.ofReal_inj] using
    hsInner_mulOp_fermiProj kF hg hg hi

theorem isHS_excitation : IsHS (excitation kF g) := (isHS_mulOp_fermiProj kF hg hi).mul_left _

include hg' hi' in
/-- The covariance of `∑ g(zⱼ)` and `∑ g'(zⱼ)` in the sea is that of independent particles, less a
term from the exchange hole. -/
theorem hsInner_excitation :
    hsInner (excitation kF g) (excitation kF g') =
      (∫ x, conj (g x) * g' x) * fermiKernel kF 0 -
        ∫ x, g' x * ∫ y, conj (g y) * fermiKernel kF (y - x) ^ 2 := by
  have he := isFrame_fermiVec kF
  --> he : IsFrame (fermiVec kF) (fermiKernel kF 0)
  have h := integrable_conj_mul hg hi'
  --> h : Integrable (fun x => (starRingEnd ℂ) (g x) * g' x) volume
  rw [hsInner, star_excitation kF hg, excitation, (compression_mul (fermiProj_mul_self kF) _ _).1,
    ← mulOp_mul (memLp_conj hg) hg', fermiProj_mulOp_fermiProj kF ((memLp_conj hg).fun_mul hg') h,
    fermiProj_mulOp_fermiProj kF hg' hi',
    fermiProj_mulOp_fermiProj kF (memLp_conj hg) (Complex.conjCLE.integrable_comp_iff.2 hi),
    (he.isTraceClass_mixture h).trace_sub ((he.isTraceClass_mixture hi').mul_left _),
    trace_mixture_fermiVec kF h, ← he.star_mixture hi, ← hsInner,
    hsInner_mixture_fermiVec kF hi hi']

end Products

/-! ### Kicks -/

/-- `u` has modulus 1, and `u - 1` is integrable. -/
structure IsKick (u : Space → ℂ) : Prop where
  norm_eq : ∀ x, ‖u x‖ = 1
  integrable : Integrable (u · - 1)

theorem isKick_cis {f : Space → ℝ} (hf : Integrable f) : IsKick fun x => cis (f x) :=
  ⟨fun _ => norm_cis _,
    hf.abs.mono' ((continuous_cis.comp_aestronglyMeasurable hf.1).sub aestronglyMeasurable_const)
      (.of_forall fun _ => norm_cis_sub_one_le _)⟩

namespace IsKick

variable (hu : IsKick u) (x y : Fin k → Space)
include hu

theorem memLp : MemLp u ⊤ :=
  memLp_top_of_bound (by simpa only [sub_add_cancel] using hu.integrable.1.add_const 1) 1
    (.of_forall fun x => (hu.norm_eq x).le)

theorem memLp_sub_one : MemLp (u · - 1) ⊤ := hu.memLp.sub (memLp_top_const 1)

/-- The inverse of a kick is a kick. -/
theorem conjugate : IsKick fun x => conj (u x) :=
  ⟨fun x => (Complex.norm_conj _).trans (hu.norm_eq x), by
    --> ⊢ Integrable (fun x => (starRingEnd ℂ) (u x) - 1) volume
    simpa only [Complex.conjCLE_apply, map_sub, map_one] using
      Complex.conjCLE.integrable_comp_iff.2 hu.integrable⟩

theorem mul (hv : IsKick v) : IsKick fun x => u x * v x :=
  ⟨fun x => by rw [norm_mul, hu.norm_eq, hv.norm_eq, one_mul],
    ((hv.integrable.mul_of_top_right hu.memLp).add hu.integrable).congr
      (.of_forall fun x => by dsimp; /-> ⊢ u x * (v x - 1) + (u x - 1) = u x * v x - 1 -/ ring)⟩

/-- A kick excites finitely many electrons on average. Their mean number is the squared
Hilbert-Schmidt norm of `Q u P`. -/
theorem isHS : IsHS (excitation kF u) :=
  excitation_sub_one kF hu.memLp ▸ isHS_excitation kF hu.memLp_sub_one hu.integrable

theorem toeplitz_eq : toeplitz kF u = 1 + mixture volume (fermiVec kF) (u · - 1) := by
  rw [← fermiProj_mulOp_fermiProj kF hu.memLp_sub_one hu.integrable,
    mulOp_sub hu.memLp (memLp_top_const 1), mulOp_const, one_smul, mul_sub_one, sub_mul,
    fermiProj_mul_self, toeplitz, add_comm_sub]

/-- `T[u] - 1` is of trace class, so `T[u]` has a Fredholm determinant. -/
theorem hasDet : HasDet (toeplitz kF u) := by
  rw [hu.toeplitz_eq]
  --> ⊢ HasDet (1 + mixture volume (fermiVec kF) fun x => u x - 1)
  exact HasDet.one.add ((isFrame_fermiVec kF).isTraceClass_mixture hu.integrable)

theorem seaMoment_eq_minorDet :
    seaMoment kF u x y =
      minorDet (toeplitz kF u) (fun j => fermiVec kF (x j)) fun j => fermiVec kF (y j) := by
  rw [hu.toeplitz_eq, seaMoment, frameMoment]

theorem seaDet_eq : seaDet kF u = fredholmDet (toeplitz kF u) := by
  rw [seaDet, hu.seaMoment_eq_minorDet, minorDet]

/-- **Wick's theorem**, given solutions of `T[u] wⱼ = P(· - yⱼ)`. -/
theorem seaMoment_eq {w : Fin k → Orbital} (hw : ∀ j, toeplitz kF u (w j) = fermiVec kF (y j)) :
    seaMoment kF u x y = seaDet kF u * (Matrix.of fun i j => ⟪fermiVec kF (x i), w j⟫).det := by
  rw [hu.seaMoment_eq_minorDet, hu.seaDet_eq, ← funext hw, (hu.hasDet kF).minorDet_apply]

/-- Unitarity: a kicked orbital either stays in the sea or leaves it. -/
theorem star_toeplitz_mul_self :
    star (toeplitz kF u) * toeplitz kF u = 1 - star (excitation kF u) * excitation kF u := by
  simpa only [Complex.conj_mul', hu.norm_eq, Complex.ofReal_one, one_pow, toeplitz_one,
      Complex.conj_conj, star_toeplitz kF hu.memLp] using
    eq_sub_of_add_eq (toeplitz_mul kF hu.conjugate.memLp hu.memLp).symm

theorem norm_toeplitz_apply_sq (w : Orbital) :
    ‖toeplitz kF u w‖ ^ 2 = ‖w‖ ^ 2 - ‖excitation kF u w‖ ^ 2 := by
  simpa only [mul_apply_eq_comp, sub_apply, one_apply_eq_self, inner_sub_right, inner_star_apply,
      map_sub, inner_self_eq_norm_sq] using
    congr(RCLike.re ⟪w, $(hu.star_toeplitz_mul_self kF) w⟫)

theorem norm_toeplitz_apply_le (w : Orbital) : ‖toeplitz kF u w‖ ≤ ‖w‖ :=
  le_of_sq_le_sq ((hu.norm_toeplitz_apply_sq kF w).trans_le (sub_le_self _ (sq_nonneg _)))
    (norm_nonneg w)

/-- A moment is at most the corresponding power of the density. -/
theorem norm_seaMoment_le : ‖seaMoment kF u x y‖ ≤ fermiKernel kF 0 ^ k := by
  rw [hu.seaMoment_eq_minorDet, ← Fin.prod_const]
  --> ⊢ ‖minorDet (toeplitz kF u) (fun j => fermiVec kF (x j)) fun j => fermiVec kF (y j)‖ ≤ ∏ _i, fermiKernel kF 0
  refine ((hu.hasDet kF).norm_minorDet_le (hu.norm_toeplitz_apply_le kF) _ _).trans
    (Finset.prod_le_prod₀ (fun _ _ => by positivity) fun j _ => ?_)
  --> j : Fin k;  x✝ : j ∈ Finset.univ  ⊢ ‖fermiVec kF (x j)‖ * ‖fermiVec kF (y j)‖ ≤ fermiKernel kF 0
  linarith [norm_fermiVec_sq kF (x j), norm_fermiVec_sq kF (y j),
    sq_nonneg (‖fermiVec kF (x j)‖ - ‖fermiVec kF (y j)‖)]

/-- If `‖Q u P‖² ≤ θ < 1`, then `T[u]` has an inverse of norm at most `1 / √(1 - θ)`. -/
theorem exists_inverse {θ : ℝ} (h : ‖excitation kF u‖ ^ 2 ≤ θ) (hθ : θ < 1) :
    ∃ R, toeplitz kF u * R = 1 ∧ R * toeplitz kF u = 1 ∧ ‖R‖ ≤ (√(1 - θ))⁻¹ := by
  -- Neumann's series inverts `T† T`. That gives a left inverse of `T`, which is also a right
  -- inverse, as for matrices.
  obtain ⟨S, hS⟩ := (isUnit_one_sub_of_norm_lt_one (x := star (excitation kF u) * excitation kF u)
    (by rw [CStarRing.norm_star_mul_self, ← sq]; exact h.trans_lt hθ)).exists_left_inv
  --> S : Orbital →L[ℂ] Orbital;  hS : S * (1 - star (excitation kF u) * excitation kF u) = 1
  rw [← hu.star_toeplitz_mul_self, ← mul_assoc] at hS
  --> hS : S * star (toeplitz kF u) * toeplitz kF u = 1
  generalize S * _ = R at hS
  --> R : Orbital →L[ℂ] Orbital;  hS : R * toeplitz kF u = 1
  have hR := (hu.hasDet kF).mul_eq_one_comm hS
  --> hR : toeplitz kF u * R = 1
  refine ⟨R, hR, hS, R.opNorm_le_bound (by positivity) fun w => ?_⟩
  --> w : Orbital  ⊢ ‖R w‖ ≤ (√(1 - θ))⁻¹ * ‖w‖
  have h₁ := hu.norm_toeplitz_apply_sq kF (R w)
  --> h₁ : ‖(toeplitz kF u) (R w)‖ ^ 2 = ‖R w‖ ^ 2 - ‖(excitation kF u) (R w)‖ ^ 2
  have h₂ := pow_le_pow_left₀ (norm_nonneg _) ((excitation kF u).le_opNorm (R w)) 2
  --> h₂ : ‖(excitation kF u) (R w)‖ ^ 2 ≤ (‖excitation kF u‖ * ‖R w‖) ^ 2
  rw [← mul_apply_eq_comp, hR, one_apply_eq_self] at h₁
  --> h₁ : ‖w‖ ^ 2 = ‖R w‖ ^ 2 - ‖(excitation kF u) (R w)‖ ^ 2
  refine (le_inv_mul_iff₀ (Real.sqrt_pos.2 (sub_pos.2 hθ))).2 (le_of_sq_le_sq ?_ (norm_nonneg w))
  --> ⊢ (√(1 - θ) * ‖R w‖) ^ 2 ≤ ‖w‖ ^ 2
  rw [mul_pow, Real.sq_sqrt (sub_pos.2 hθ).le]
  --> ⊢ (1 - θ) * ‖R w‖ ^ 2 ≤ ‖w‖ ^ 2
  linarith [mul_le_mul_of_nonneg_right h (sq_nonneg ‖R w‖)]

/-- Conjugating a moment reverses the kick, and exchanges the bra with the ket. -/
theorem seaMoment_conj : seaMoment kF (fun z => conj (u z)) y x = conj (seaMoment kF u x y) :=
  (isFrame_fermiVec kF).frameMoment_conj hu.integrable x y

/-- The moments are invariant under Euclidean motions. -/
theorem seaMoment_motion (U : Space ≃ₗᵢ[ℝ] Space) (a : Space) :
    seaMoment kF (fun z => u (a + U z)) x y =
      seaMoment kF u (fun j => a + U (x j)) fun j => a + U (y j) := by
  have hm := (measurePreserving_add_left volume a).comp U.measurePreserving
  --> hm : MeasurePreserving ((fun x => a + x) ∘ ⇑U) volume volume
  have hf : IsFrame (fun z => fermiVec kF (a + U z)) (fermiKernel kF 0) :=
    ⟨(isFrame_fermiVec kF).measurable.comp_measurable hm.1,
      fun _ => (isFrame_fermiVec kF).norm_sq_le _⟩
  rw [seaMoment, ← (isFrame_fermiVec kF).frameMoment_congr (u := fun z => u (a + U z))
    (hm.integrable_comp_of_integrable hu.integrable) x y hf fun x y => by
      --> x y : Space  ⊢ ⟪fermiVec kF (a + U x), fermiVec kF (a + U y)⟫ = ⟪fermiVec kF x, fermiVec kF y⟫
      simp only [inner_fermiVec, add_sub_add_left_eq_sub, ← U.map_sub, fermiKernel_map]]
  --> ⊢ frameMoment volume (fun z => fermiVec kF (a + U z)) (fun z => u (a + U z)) x y = …
  simp only [seaMoment, frameMoment, mixture]
  --> ⊢ (minorDet (1 + ∫ (x : Space), (u (a + U x) - 1) • ketBra (fermiVec kF (a + U x)) (fermiVec kF (a + U x)) ∂volume) (fun j => fermiVec kF (a + U (x j))) fun j => fermiVec kF (a + U (y j))) = minorDet (1 + ∫ (x : Space), (u x - 1) • ketBra (fermiVec kF x) (fermiVec kF x)) (fun j => fermiVec kF (a + U (x j))) fun j => fermiVec kF (a + U (y j))
  conv_rhs => rw [← integral_add_left_eq_self _ a, ← integral_comp U]

theorem seaDet_motion (U : Space ≃ₗᵢ[ℝ] Space) (a : Space) :
    seaDet kF (fun z => u (a + U z)) = seaDet kF u := by
  rw [seaDet, hu.seaMoment_motion, seaDet, Matrix.empty_eq fun _ => _]

/-- With `X = 1 - T[u]† T[u]`, we have `-2 log |det T[u]| = tr X + tr X² / 2 + δ`. The rest `δ` of
the series is nonnegative, and of third order in `X`. -/
theorem exists_log_norm_seaDet {θ : ℝ} (h : ‖excitation kF u‖ ^ 2 ≤ θ) (hθ : θ < 1) :
    let X := star (excitation kF u) * excitation kF u
    ∃ δ, 0 ≤ δ ∧ δ ≤ hsNorm X ^ 2 * θ / (3 * (1 - θ)) ∧
      ‖seaDet kF u‖ = Real.exp (-(hsNorm (excitation kF u) ^ 2 + hsNorm X ^ 2 / 2 + δ) / 2) := by
  obtain ⟨δ, h₀, h₁, hdet⟩ := (hu.isHS kF).exists_log_fredholmDet_one_sub h hθ
  --> δ : ℝ;  h₀ : 0 ≤ δ
  --> h₁ : δ ≤ hsNorm (star (excitation kF u) * excitation kF u) ^ 2 * θ / (3 * (1 - θ))
  --> hdet : fredholmDet (1 - star (excitation kF u) * excitation kF u) = ↑(Real.exp (-(hsNorm (excitation kF u) ^ 2 + hsNorm (star (excitation kF u) * excitation kF u) ^ 2 / 2 + δ)))
  have hT := hu.hasDet kF
  --> hT : HasDet (toeplitz kF u)
  rw [← hu.star_toeplitz_mul_self, hT.star.fredholmDet_mul hT, hT.fredholmDet_star,
    Complex.conj_mul', ← Complex.ofReal_pow, Complex.ofReal_inj, ← hu.seaDet_eq] at hdet
  --> hdet : ‖seaDet kF u‖ ^ 2 = Real.exp …
  exact ⟨δ, h₀, h₁, by rw [Real.exp_half, ← hdet, Real.sqrt_sq (norm_nonneg _)]⟩

/-- Two kicks obey `T[u v] = T[u] (1 + M) T[v]`, so their determinants multiply up to the factor
`det (1 + M)`. In `M`, one kick lifts an electron out of the sea, and the other returns it. `R` and
`S` are the inverses of `T[u]` and `T[v]`. -/
theorem seaDet_mul (hv : IsKick v) {R S : Orbital →L[ℂ] Orbital} (hR : toeplitz kF u * R = 1)
    (hS : S * toeplitz kF v = 1) :
    let M := R * star (excitation kF fun x => conj (u x)) * (excitation kF v * S)
    IsTraceClass M ∧ toeplitz kF (fun x => u x * v x) = toeplitz kF u * (1 + M) * toeplitz kF v ∧
    seaDet kF (fun x => u x * v x) = seaDet kF u * fredholmDet (1 + M) * seaDet kF v := by
  intro M
  --> M : Orbital →L[ℂ] Orbital
  --> ⊢ IsTraceClass M ∧ (toeplitz kF fun x => u x * v x) = toeplitz kF u * (1 + M) * toeplitz kF v ∧ (seaDet kF fun x => u x * v x) = seaDet kF u * fredholmDet (1 + M) * seaDet kF v
  have hM : IsTraceClass M :=
    ((hu.conjugate.isHS kF).star.mul_left R).isTraceClass_mul ((hv.isHS kF).mul_right S)
  have h : toeplitz kF (fun x => u x * v x) = toeplitz kF u * (1 + M) * toeplitz kF v := by
    simp only [toeplitz_mul kF hu.memLp hv.memLp, mul_one_add, add_mul, M, ← mul_assoc, hR, one_mul]
    --> ⊢ toeplitz kF u * toeplitz kF v + star (excitation kF fun x => (starRingEnd ℂ) (u x)) * excitation kF v = toeplitz kF u * toeplitz kF v + star (excitation kF fun x => (starRingEnd ℂ) (u x)) * excitation kF v * S * toeplitz kF v
    rw [mul_assoc _ S, hS, mul_one]
  refine ⟨hM, h, ?_⟩
  --> ⊢ (seaDet kF fun x => u x * v x) = seaDet kF u * fredholmDet (1 + M) * seaDet kF v
  rw [(hu.mul hv).seaDet_eq, h,
    ((hu.hasDet kF).mul (HasDet.one.add hM)).fredholmDet_mul (hv.hasDet kF),
    (hu.hasDet kF).fredholmDet_mul (HasDet.one.add hM), hu.seaDet_eq, hv.seaDet_eq]

end IsKick

/-! ### Switching a kick on -/

theorem isKick_one : IsKick fun _ => 1 := ⟨fun _ => norm_one, by simp⟩

theorem seaDet_one : seaDet kF (fun _ => 1) = 1 := by
  rw [isKick_one.seaDet_eq, toeplitz_one, fredholmDet_one]

/-- Without a kick, the moments are the density matrices of the Fermi sea. -/
theorem seaMoment_one (x y : Fin k → Space) :
    seaMoment kF (fun _ => 1) x y =
      (Matrix.of fun i j => (fermiKernel kF (x i - y j) : ℂ)).det := by
  rw [isKick_one.seaMoment_eq kF x y (w := fun j => fermiVec kF (y j))
    fun _ => by rw [toeplitz_one, one_apply_eq_self]]
  --> ⊢ (seaDet kF fun x => 1) * (Matrix.of fun i j => ⟪fermiVec kF (x i), fermiVec kF (y j)⟫).det = …
  simp only [seaDet_one, one_mul, inner_fermiVec]

variable {f : Space → ℝ} (hf : Integrable f)
include hf

/-- For an odd phase, `⟨∏ exp (i f(zⱼ))⟩` is real. It is positive if it cannot vanish while the
phase is turned on. -/
theorem seaDet_cis_eq_norm {a : Space} (hodd : ∀ z, f (a - z) = -f z)
    (h : ∀ s ∈ Set.Icc (0 : ℝ) 1, ‖excitation kF fun x => cis (s * f x)‖ < 1) :
    seaDet kF (fun x => cis (f x)) = ‖seaDet kF fun x => cis (f x)‖ := by
  have hu (s : unitInterval) := isKick_cis (hf.const_mul s)
  --> hu : ∀ (s : ↑unitInterval), IsKick fun x => cis (↑s * f x)
  obtain ⟨Z, hZ⟩ : ∃ Z : unitInterval → ℂ, ∀ s, Z s = seaDet kF fun x => cis (s * f x) :=
    ⟨_, fun _ => rfl⟩
  -- Switch the kick on. The determinant is real by symmetry, and never vanishes.
  have hreal (s) : (Z s).re = Z s := by
    rw [← Complex.conj_eq_iff_re, hZ]
    --> ⊢ (starRingEnd ℂ) (seaDet kF fun x => cis (↑s * f x)) = seaDet kF fun x => cis (↑s * f x)
    conv_rhs => rw [← (hu s).seaDet_motion kF (.neg ℝ) a]
    --> ⊢ … = seaDet kF fun z => cis (↑s * f (a + (LinearIsometryEquiv.neg ℝ) z))
    rw [seaDet, seaDet, ← (hu s).seaMoment_conj]
    --> ⊢ seaMoment kF (fun z => (starRingEnd ℂ) (cis (↑s * f z))) ![] ![] = seaMoment kF (fun z => …) ![] ![]
    simp only [conj_cis, LinearIsometryEquiv.coe_neg, ← sub_eq_add_neg, hodd, mul_neg]
  have hne (s) : Z s ≠ 0 := by
    obtain ⟨δ, -, -, h⟩ :=
      (hu s).exists_log_norm_seaDet kF le_rfl (pow_lt_one₀ (norm_nonneg _) (h s s.2) two_ne_zero)
    --> δ : ℝ
    --> h : ‖seaDet kF fun x => cis (↑s * f x)‖ = Real.exp (-(hsNorm (excitation kF fun x => cis (↑s * f x)) ^ 2 + hsNorm (star (excitation kF fun x => cis (↑s * f x)) * excitation kF fun x => cis (↑s * f x)) ^ 2 / 2 + δ) / 2)
    rw [hZ, ← norm_ne_zero_iff, h]
    --> ⊢ Real.exp (-(hsNorm (excitation kF fun x => cis (↑s * f x)) ^ 2 + hsNorm (star (excitation kF fun x => cis (↑s * f x)) * excitation kF fun x => cis (↑s * f x)) ^ 2 / 2 + δ) / 2) ≠ 0
    exact Real.exp_ne_zero _
  have hc : Continuous Z := continuous_iff_continuousAt.2 fun s => by
    --> s : ↑unitInterval  ⊢ ContinuousAt Z s
    simp only [ContinuousAt, funext hZ, seaDet, seaMoment, frameMoment]
    --> ⊢ Tendsto (fun x => minorDet (1 + mixture volume (fermiVec kF) fun x_1 => cis (↑x * f x_1) - 1) (fun j => fermiVec kF (![] j)) fun j => fermiVec kF (![] j)) (𝓝 s) (𝓝 (minorDet (1 + mixture volume (fermiVec kF) fun x => cis (↑s * f x) - 1) (fun j => fermiVec kF (![] j)) fun j => fermiVec kF (![] j)))
    refine (tendstoOp_mixture (isFrame_fermiVec kF) (fun _ => isFrame_fermiVec kF)
      (fun _ _ => tendsto_const_nhds) (hu s).integrable (fun t => (hu t).integrable.1) hf.abs
      (fun t x => ?_) fun x => Continuous.tendsto (by fun_prop) s).tendsto_minorDet _ _
    --> t : ↑unitInterval;  x : Space  ⊢ ‖cis (↑t * f x) - 1‖ ≤ |f x|
    refine (norm_cis_sub_one_le _).trans ?_
    --> ⊢ |↑t * f x| ≤ |f x|
    rw [abs_mul, abs_of_nonneg t.2.1]
    --> ⊢ ↑t * |f x| ≤ |f x|
    exact mul_le_of_le_one_left (abs_nonneg _) t.2.2
  -- So it keeps the sign that it had without a kick.
  have hpos : 0 ≤ (Z 1).re := le_of_not_ge fun h₁ => by
    --> h₁ : (Z 1).re ≤ 0  ⊢ False
    obtain ⟨s, hs : (Z s).re = 0⟩ :=
      intermediate_value_univ 1 0 (Complex.continuous_re.comp hc) ⟨h₁, by simp [hZ, seaDet_one]⟩
    --> s : ↑unitInterval;  hs : (Z s).re = 0
    exact hne s (by rw [← hreal, hs, Complex.ofReal_zero])
  have h₁ := hZ 1
  --> h₁ : Z 1 = seaDet kF fun x => cis (↑1 * f x)
  simp only [Set.Icc.coe_one, one_mul] at h₁
  --> h₁ : Z 1 = seaDet kF fun x => cis (f x)
  rw [← h₁, ← hreal, Complex.norm_of_nonneg hpos]

end Jellium.Kick

end Jellium.Upper.Kick.Moments

section Jellium.Upper.Kick.State

/-!
# The kicked Fermi sea in infinite volume

The state is `∏ᵢ W(pᵢ) exp (i ∑_{i<j} J(xᵢ - xⱼ))` applied to the Fermi sea. Both factors are
unitary, so it needs no normalisation. This file defines its density matrices, its hole and its
kinetic energy in infinite volume; `Energy.lean` proves that they give an upper bound.

An entry of a density matrix has each of its electrons at a point `d.1` in the ket and at `d.2` in
the bra. We call the pair `d` a *dipole*. The other electrons feel the phase
`J(· - d.1) - J(· - d.2)`.

A spin is a `Bool`. So `kF σ` is a Fermi momentum, `J σ τ` the phase between two spins, and `W σ`
the complex measure with which we convolve an electron of spin `σ`. The two terms of the energy are
`kickedKinetic` and `kickedPotential`.
-/

open MeasureTheory Filter Topology Jellium.Math
open scoped Shortcuts ComplexConjugate

namespace Jellium.Kick

/-- The positions of an electron in the ket and in the bra. -/
abbrev Dipole := Space × Space

instance : BorelSpace Dipole := inferInstance

instance : SecondCountableTopology Dipole := inferInstance

/-- `J` is a smooth symmetric function of two electrons. -/
structure IsPairFunction (J : Bool → Bool → Space → ℝ) : Prop where
  smooth : ∀ σ τ, ContDiff ℝ (⊤ : ℕ∞) (J σ τ)
  even : ∀ σ τ r, J σ τ (-r) = J σ τ r
  symm : ∀ σ τ, J σ τ = J τ σ

/-- The derivative of `f` along the axis `k`. -/
noncomputable def axisDeriv (f : Space → ℝ) (k : Fin 3) (r : Space) : ℝ :=
  fderiv ℝ f r (EuclideanSpace.single k 1)

theorem continuous_axisDeriv {f : Space → ℝ} (hf : ContDiff ℝ (⊤ : ℕ∞) f) (k : Fin 3) :
    Continuous (axisDeriv f k) :=
  (hf.continuous_fderiv (by simp)).clm_apply continuous_const

theorem axisDeriv_neg {f : Space → ℝ} (hf : ∀ r, f (-r) = f r) (k : Fin 3) (r : Space) :
    axisDeriv f k (-r) = -axisDeriv f k r := by
  have h := fderiv_comp_smul (f := f) (x := -r) (-1 : ℝ)
  --> h : fderiv ℝ (fun x => f (-1 • x)) (-r) = -1 • fderiv ℝ f (-1 • -r)
  simp only [neg_one_smul, hf, neg_neg] at h
  --> h : fderiv ℝ (fun x => f x) (-r) = -fderiv ℝ f r
  rw [axisDeriv, h]
  --> ⊢ (-fderiv ℝ f r) (EuclideanSpace.single k 1) = -axisDeriv f k r
  rfl

/-- The pair phases that we allow: `J` is smooth and symmetric, and it and its first derivatives are
bounded and integrable. -/
structure IsJastrow (J : Bool → Bool → Space → ℝ) : Prop extends IsPairFunction J where
  integrable : ∀ σ τ, Integrable (J σ τ)
  bounded : ∀ σ τ, ∃ C, ∀ r, |J σ τ r| ≤ C
  integrable_deriv : ∀ σ τ k, Integrable (axisDeriv (J σ τ) k)
  bounded_deriv : ∀ σ τ k, ∃ C, ∀ r, |axisDeriv (J σ τ) k r| ≤ C

/-- The phase that an electron at `z` gets from the dipole `d`. -/
noncomputable def dipoleKick (f : Space → ℝ) (d : Dipole) (z : Space) : ℂ :=
  cis (f (z - d.1) - f (z - d.2))

theorem isKick_dipoleKick {f : Space → ℝ} (hf : Integrable f) (d : Dipole) :
    IsKick (dipoleKick f d) :=
  isKick_cis ((hf.comp_sub_right d.1).sub (hf.comp_sub_right d.2))

theorem norm_dipoleKick (f : Space → ℝ) (d : Dipole) (z : Space) : ‖dipoleKick f d z‖ = 1 :=
  norm_cis _

theorem norm_dipoleKick_sub_one_le (f : Space → ℝ) (d : Dipole) (z : Space) :
    ‖dipoleKick f d z - 1‖ ≤ |f (z - d.1)| + |f (z - d.2)| :=
  (norm_cis_sub_one_le _).trans (abs_sub _ _)

/-- The triangle inequality for two successive kicks. -/
theorem norm_dipoleKick_mul_sub_one_le (f f' : Space → ℝ) (d d' : Dipole) (z : Space) :
    ‖dipoleKick f d z * dipoleKick f' d' z - 1‖ ≤
      ‖dipoleKick f d z - 1‖ + ‖dipoleKick f' d' z - 1‖ := by
  simpa only [← sub_one_mul, norm_mul, norm_dipoleKick, mul_one] using
    norm_sub_le_norm_sub_add_norm_sub (dipoleKick f d z * dipoleKick f' d' z) (dipoleKick f' d' z) 1

variable (kF : Bool → ℝ) (J : Bool → Bool → Space → ℝ) (W : Bool → Weight Space)

/-! ### The density matrices and the energy -/

/-- The one-particle density matrix of spin `σ`, before the multiplier is applied. The dipole kicks
both seas, and its electron is missing from its own. -/
noncomputable def kickedGamma₁ (σ : Bool) (d : Dipole) : ℂ :=
  seaMoment (kF σ) (dipoleKick (J σ σ) d) ![d.1] ![d.2] * seaDet (kF !σ) (dipoleKick (J σ !σ) d)

/-- The two-particle density matrix of the spins `σ` and `τ`, before the multiplier is applied. This
is (2) in part II of the paper. -/
noncomputable def kickedGamma₂ (σ τ : Bool) (d d' : Dipole) : ℂ :=
  let u (s : Bool) (z : Space) := dipoleKick (J σ s) d z * dipoleKick (J τ s) d' z
  cis (J σ τ (d'.1 - d.1) - J σ τ (d'.2 - d.2)) *
    if σ = τ then seaMoment (kF σ) (u σ) ![d.1, d'.1] ![d.2, d'.2] * seaDet (kF !σ) (u !σ)
    else seaMoment (kF σ) (u σ) ![d.1] ![d.2] * seaMoment (kF τ) (u τ) ![d'.1] ![d'.2]

/-- The connected part of the two-particle density matrix. In the energy, the background cancels the
rest. -/
noncomputable def kickedConnected (σ τ : Bool) (d d' : Dipole) : ℂ :=
  kickedGamma₂ kF J σ τ d d' - kickedGamma₁ kF J σ d * kickedGamma₁ kF J τ d'

/-- The diagonal, at `r` and `0`, of the two-particle matrix `Γ`, after its first electron is
convolved with `W` and its second with `V`. -/
noncomputable def smear (W V : Weight Space) (Γ : Dipole → Dipole → ℂ) (r : Space) : ℂ :=
  (W.pair.prod V.pair).avg fun s => Γ (r - s.1.1, r - s.1.2) (-s.2.1, -s.2.2)

/-- The exchange-correlation energy per volume. -/
noncomputable def kickedPotential : ℝ :=
  ∑ σ, ∑ τ, (∫ r, smear (W σ) (W τ) (kickedConnected kF J σ τ) r / ‖r‖).re / 2

/-- The mean of `(∑ⱼ a(zⱼ))²` over the free electrons of spin `τ`, given an electron of spin `σ` at
the origin, times the density of spin `σ`. This is Wick's theorem for an odd function `a`, with `p`
for the exchange with the given electron. -/
noncomputable def forceVariance (σ τ : Bool) (a : Space → ℝ) : ℝ :=
  let P := fermiKernel (kF τ)
  let p (y : Space) := if σ = τ then P y else 0
  (∫ y, a y ^ 2 * (fermiKernel (kF σ) 0 * P 0 - p y ^ 2)) +
    ∫ y, a y * ∫ z, a z * (P (y - z) * (2 * p y * p z - fermiKernel (kF σ) 0 * P (y - z)))

/-- The kinetic energy per volume that the pair phase adds. Each electron contributes half the mean
square of the momentum `∑ⱼ ∇J` that it receives. -/
noncomputable def kickedKinetic : ℝ :=
  (∑ k, ∑ σ, ∑ τ, forceVariance kF σ τ (axisDeriv (J σ τ) k)) / 2

/-! ### The Coulomb integral converges -/

/-- `Γ` is bounded by `C`, and so is its `L¹` norm when one dipole is translated. -/
structure IsClustered (ν : Measure Space) (C : ℝ) (Γ : Dipole → Dipole → ℂ) : Prop where
  measurable : Measurable fun p : Dipole × Dipole => Γ p.1 p.2
  norm_le : ∀ d d', ‖Γ d d'‖ ≤ C
  integral_le : ∀ d d' : Dipole,
    Integrable (fun r => Γ (r - d.1, r - d.2) d') ν ∧ ∫ r, ‖Γ (r - d.1, r - d.2) d'‖ ∂ν ≤ C

namespace IsClustered

variable {ν : Measure Space} {C : ℝ} {Γ : Dipole → Dipole → ℂ} (W V : Weight Space)

theorem measurable_comp (h : IsClustered ν C Γ) :
    Measurable fun p : (Dipole × Dipole) × Space =>
      Γ (p.2 - p.1.1.1, p.2 - p.1.1.2) (-p.1.2.1, -p.1.2.2) := by
  have := h.measurable
  --> this : Measurable fun p => Γ p.1 p.2
  fun_prop

/-- After the multipliers, the pair correlation is still integrable in the distance. -/
theorem integral_norm_smear_le [SFinite ν] (h : IsClustered ν C Γ) :
    Integrable (smear W V Γ) ν ∧ ∫ r, ‖smear W V Γ r‖ ∂ν ≤ (W.pair.prod V.pair).mass * C :=
  ((W.pair.prod V.pair).integral_avg (F := fun s r => Γ (r - s.1.1, r - s.1.2) (-s.2.1, -s.2.2))
    h.measurable_comp fun s => h.integral_le s.1 _).imp_right And.left

/-- The Coulomb energy of any two dipoles converges absolutely, and is uniformly bounded. -/
theorem exists_integral_div_norm_le (h : IsClustered volume C Γ) :
    ∃ D, ∀ d d' : Dipole, Integrable (fun r => Γ (r - d.1, r - d.2) d' / ‖r‖) ∧
      ∫ r, ‖Γ (r - d.1, r - d.2) d' / ‖r‖‖ ≤ D := by
  -- The potential `1 / r` is at most 1 plus an integrable function.
  obtain ⟨g, hg, hg₀, hg₁⟩ := exists_integrable_one_div_norm_le
  --> g : Space → ℝ;  hg : Integrable g volume;  hg₀ : 0 ≤ g;  hg₁ : ∀ (x : Space), 1 / ‖x‖ ≤ g x + 1
  refine ⟨(∫ r, C * g r) + C, fun d d' => ?_⟩
  --> d d' : Dipole  ⊢ … ∧ … ≤ (∫ (r : Space), C * g r) + C
  obtain ⟨hi, hC⟩ := h.integral_le d d'
  --> hi : Integrable (fun r => Γ (r - d.1, r - d.2) d') volume
  --> hC : ∫ (r : Space), ‖Γ (r - d.1, r - d.2) d'‖ ∂volume ≤ C
  have hle (r) : ‖Γ (r - d.1, r - d.2) d' / ‖r‖‖ ≤ C * g r + ‖Γ (r - d.1, r - d.2) d'‖ := by
    rw [norm_div, Complex.norm_real, norm_norm, div_eq_mul_one_div]
    --> ⊢ ‖Γ (r - d.1, r - d.2) d'‖ * (1 / ‖r‖) ≤ C * g r + ‖Γ (r - d.1, r - d.2) d'‖
    linarith [mul_le_mul_of_nonneg_left (hg₁ r) (norm_nonneg (Γ (r - d.1, r - d.2) d')),
      mul_le_mul_of_nonneg_right (h.norm_le (r - d.1, r - d.2) d') (hg₀ r)]
  have i₁ := (hg.const_mul C).fun_add hi.norm
  --> i₁ : Integrable (fun i => C * g i + ‖Γ (i - d.1, i - d.2) d'‖) volume
  have i₂ := i₁.mono' (hi.aemeasurable.fun_div (by fun_prop)).aestronglyMeasurable (.of_forall hle)
  --> i₂ : Integrable (fun i => Γ (i - d.1, i - d.2) d' / ↑‖i‖) volume
  exact ⟨i₂, (integral_mono i₂.norm i₁ hle).trans
    ((integral_add (hg.const_mul C) hi.norm).trans_le (add_le_add le_rfl hC))⟩

/-- The Coulomb integral may be done before the integrals over the weights. -/
theorem integral_smear_div_norm (h : IsClustered volume C Γ) :
    Integrable (fun r => smear W V Γ r / ‖r‖) ∧
    ∫ r, smear W V Γ r / ‖r‖ =
      (W.pair.prod V.pair).avg fun s => ∫ r, Γ (r - s.1.1, r - s.1.2) (-s.2.1, -s.2.2) / ‖r‖ := by
  obtain ⟨D, hD⟩ := h.exists_integral_div_norm_le
  --> D : ℝ
  --> hD : ∀ (d d' : Dipole), Integrable (fun r => Γ (r - d.1, r - d.2) d' / ↑‖r‖) volume ∧ ∫ (r : Space), ‖Γ (r - d.1, r - d.2) d' / ↑‖r‖‖ ≤ D
  simpa only [div_eq_inv_mul, Weight.avg_const_mul, smear] using
    ((W.pair.prod V.pair).integral_avg
      (F := fun s r => Γ (r - s.1.1, r - s.1.2) (-s.2.1, -s.2.2) / ‖r‖)
      (h.measurable_comp.fun_div (by fun_prop)) fun s => hD s.1 _).imp_right And.right

end IsClustered

/-! ### More about dipoles -/

/-- The dipole whose ends differ by `d`, and whose midpoint is at the origin. -/
noncomputable def centred (d : Space) : Dipole := ((2⁻¹ : ℝ) • d, -((2⁻¹ : ℝ) • d))

theorem IsKick.seaDet_conj {u : Space → ℂ} (hu : IsKick u) :
    seaDet 1 (fun z => conj (u z)) = conj (seaDet 1 u) :=
  hu.seaMoment_conj 1 _ _

/-- A dipole of length zero gives no kick. -/
theorem dipoleKick_point (f : Space → ℝ) (x : Space) : dipoleKick f (x, x) = fun _ => 1 := by
  ext; /-> ⊢ dipoleKick f (x, x) x✝ = 1 -/ simp [dipoleKick]

end Jellium.Kick

end Jellium.Upper.Kick.State

section Jellium.Upper.Kick.Periodise

/-!
# Putting a function on larger and larger tori

The trial state lives on a torus of `n × n × n` cells with the edges `e`, so its pair phase must be
periodic. But we want to choose that phase in infinite space. So we cut a function off well inside
the period cell that is centred on the origin, and add up the translates. On and near that cell only
one term of the sum is not zero.

The main statement is `exists_approximates`. It provides the bounds that dominated convergence will
need as `n → ∞`.
-/

open MeasureTheory Filter Topology
open scoped Shortcuts RealInnerProductSpace

namespace Jellium.Kick

variable (e : Fin 3 → Space) (n : ℕ)

/-- The period cell with its centre at the origin. -/
def centredCell : Set Space := edgeBox e (-(n / 2)) (n / 2)

/-- A ball of radius proportional to `n` lies inside the cell. -/
theorem exists_inradius :
    ∃ c > 0, ∀ (n : ℕ) x k, ‖x‖ < 2 * (c * n) → |⟪dualEdge e k, x⟫| < n / 2 := by
  obtain ⟨D, hD⟩ := Finite.exists_le (‖dualEdge e ·‖)
  --> D : ℝ;  hD : ∀ (i : Fin 3), ‖dualEdge e i‖ ≤ D
  have := (norm_nonneg _).trans (hD 0)
  --> this : 0 ≤ D
  refine ⟨(4 * (D + 1))⁻¹, by positivity, fun n x k hx => (abs_real_inner_le_norm _ _).trans_lt ?_⟩
  --> n : ℕ;  x : Space;  k : Fin 3;  hx : ‖x‖ < 2 * ((4 * (D + 1))⁻¹ * ↑n)
  --> ⊢ ‖dualEdge e k‖ * ‖x‖ < ↑n / 2
  exact (mul_lt_mul'' ((hD k).trans_lt (lt_add_one D)) hx (norm_nonneg _) (norm_nonneg _)).trans_eq
    (by field)

/-- The centred cells exhaust space. -/
theorem eventually_subset_centredCell (R : ℝ) :
    ∀ᶠ n in atTop, Metric.closedBall 0 R ⊆ centredCell e n := by
  obtain ⟨c, hc, h⟩ := exists_inradius e
  --> c : ℝ;  hc : c > 0
  --> h : ∀ (n : ℕ) (x : Space) (k : Fin 3), ‖x‖ < 2 * (c * ↑n) → |⟪dualEdge e k, x⟫| < ↑n / 2
  filter_upwards [((tendsto_natCast_atTop_atTop.const_mul_atTop hc).const_mul_atTop
    two_pos).eventually_gt_atTop R] with n hn x hx k
  --> n : ℕ;  hn : R < 2 * (c * ↑n);  x : Space;  hx : x ∈ Metric.closedBall 0 R;  k : Fin 3
  --> ⊢ ⟪dualEdge e k, x⟫ ∈ Set.Icc (-(↑n / 2)) (↑n / 2)
  exact abs_le.1 (h n x k ((mem_closedBall_zero_iff.1 hx).trans_lt hn)).le

theorem eventually_mem_centredCell (x : Space) : ∀ᶠ n in atTop, x ∈ centredCell e n :=
  (eventually_subset_centredCell e ‖x‖).mono fun _ h => h (mem_closedBall_zero_iff.2 le_rfl)

/-- The functions `f' n` and their derivatives tend to those of `f`, and are dominated on the
cell. -/
structure Approximates (f' : ℕ → Space → ℝ) (f : Space → ℝ) : Prop where
  /-- Near any point, `f' n` is eventually equal to `f`. -/
  eventuallyEq : ∀ x, ∀ᶠ n in atTop, f' n =ᶠ[𝓝 x] f
  /-- On the cell, `f` eventually dominates `f' n`, even after a fixed translation. -/
  abs_le : ∀ x, ∀ᶠ n in atTop, ∀ z ∈ centredCell e n, |f' n (z - x)| ≤ |f (z - x)|
  /-- The cutoff adds at most a multiple of `|f|` to the gradient. -/
  deriv_le : ∀ k, ∃ C ≥ 0, ∀ᶠ n in atTop, ∀ z ∈ centredCell e n,
    |axisDeriv (f' n) k z| ≤ |axisDeriv f k z| + |f z| * C

/-- The sum of the translates of `f` by the periods. -/
noncomputable def periodise (f : Space → ℝ) (x : Space) : ℝ := ∑' m, f (x + latticeVector e n m)

theorem periodic_periodise (f : Space → ℝ) : IsLatticePeriodic e n (periodise e n f) :=
  fun m x => by
    --> ⊢ periodise e n f (x + (latticeVector e ↑n) m) = periodise e n f x
    simp only [periodise, add_assoc, ← map_add]
    --> ⊢ ∑' (m_1 : Fin 3 → ℤ), f (x + (latticeVector e ↑n) (m + m_1)) = ∑' (m : Fin 3 → ℤ), f (x + (latticeVector e ↑n) m)
    exact (Equiv.addLeft m).tsum_eq fun m => f (x + latticeVector e n m)

theorem periodise_neg {f : Space → ℝ} (hf : ∀ x, f (-x) = f x) (x : Space) :
    periodise e n f (-x) = periodise e n f x := by
  rw [periodise, ← tsum_comp_neg]
  --> ⊢ ∑' (d : Fin 3 → ℤ), f (-x + (latticeVector e ↑n) (-d)) = periodise e n f x
  simp only [map_neg, ← neg_add, hf, periodise]

variable {e n} (he : 0 < cellVolume e) {E : Type*} [NormedAddCommGroup E]
include he

theorem measurableSet_centredCell : MeasurableSet (centredCell e n) :=
  (isCompact_edgeBox he _ _).measurableSet

theorem integrableOn_centredCell {f : Space → E} (hf : Continuous f) :
    Integrable f (volume.restrict (centredCell e n)) :=
  hf.continuousOn.integrableOn_compact (isCompact_edgeBox he _ _)

/-- The centred cell is a translate of the region. -/
theorem exists_integral_centredCell [NormedSpace ℝ E] (n : ℕ) (f : Space → E) :
    ∃ a, ∫ x in centredCell e n, f x = ∫ x in region e n, f (a + x) := by
  refine ⟨∑ k, (-(n / 2) : ℝ) • e k,
    .trans ((measurePreserving_add_left volume (∑ k, (-(n / 2) : ℝ) • e k)).setIntegral_preimage_emb
      (measurableEmbedding_addLeft _) f _).symm ?_⟩
  --> ⊢ ∫ (x : Space) in (fun x => ∑ k, -(↑n / 2) • e k + x) ⁻¹' centredCell e n, f (∑ k, -(↑n / 2) • e k + x) = ∫ (x : Space) in region e n, f (∑ k, -(↑n / 2) • e k + x)
  rw [region_eq_edgeBox he]
  --> ⊢ … = ∫ (x : Space) in edgeBox e 0 ↑n, f (∑ k, -(↑n / 2) • e k + x)
  refine setIntegral_congr_set (Eq.eventuallyEq (Set.ext fun x => forall_congr' fun k => ?_))
  --> x : Space;  k : Fin 3
  --> ⊢ ⟪dualEdge e k, (fun x => ∑ k, -(↑n / 2) • e k + x) x⟫ ∈ Set.Icc (-(↑n / 2)) (↑n / 2) ↔ ⟪dualEdge e k, x⟫ ∈ Set.Icc 0 ↑n
  simp only [inner_add_right, inner_dualEdge_sum he, Set.mem_Icc, le_add_iff_nonneg_right,
    neg_add_le_iff_le_add, add_halves]

/-- A periodic function has the same integral over the region as over the centred cell. -/
theorem integral_region_eq_centredCell [NormedSpace ℝ E] (hn : 0 < n) {f : Space → E}
    (hf : Continuous f) (hp : IsLatticePeriodic e n f) :
    ∫ x in region e n, f x = ∫ x in centredCell e n, f x := by
  obtain ⟨a, ha⟩ := exists_integral_centredCell he n f
  --> a : Space;  ha : ∫ (x : Space) in centredCell e n, f x = ∫ (x : Space) in region e n, f (a + x)
  rw [ha, hp.setIntegral_comp_add he hf hn]

/-- Every point has a periodic image in the centred cell. -/
theorem exists_add_mem_centredCell (hn : 0 < n) (x : Space) :
    ∃ m, x + latticeVector e n m ∈ centredCell e n := by
  choose m hm using fun k =>
    (existsUnique_add_zsmul_mem_Ico (Nat.cast_pos.2 hn) ⟪dualEdge e k, x⟫ (-(n / 2))).exists
  --> m : Fin 3 → ℤ
  --> hm : ∀ (k : Fin 3), ⟪dualEdge e k, x⟫ + m k • ↑n ∈ Set.Ico (-(↑n / 2)) (-(↑n / 2) + ↑n)
  simp only [zsmul_eq_mul] at hm
  --> hm : ∀ (k : Fin 3), ⟪dualEdge e k, x⟫ + ↑(m k) * ↑n ∈ Set.Ico (-(↑n / 2)) (-(↑n / 2) + ↑n)
  refine ⟨m, fun k => ?_⟩
  --> k : Fin 3  ⊢ ⟪dualEdge e k, x + (latticeVector e ↑n) m⟫ ∈ Set.Icc (-(↑n / 2)) (↑n / 2)
  rw [inner_add_right, inner_dualEdge_latticeVector he]
  --> ⊢ ⟪dualEdge e k, x⟫ + ↑n * ↑(m k) ∈ Set.Icc (-(↑n / 2)) (↑n / 2)
  exact ⟨by linarith [(hm k).1], by linarith [(hm k).2]⟩

/-- Near the cell, the other translates vanish. -/
theorem periodise_eq {f : Space → ℝ} {R : ℝ} (hR : ∀ x k, ‖x‖ < 2 * R → |⟪dualEdge e k, x⟫| < n / 2)
    (hf : ∀ x, R ≤ ‖x‖ → f x = 0) {z x : Space} (hz : z ∈ centredCell e n) (hx : dist x z ≤ R) :
    periodise e n f x = f x := by
  refine (tsum_eq_single 0 fun m hm => hf _ (le_of_not_gt fun h => ?_)).trans
    (by rw [map_zero, add_zero])
  --> m : Fin 3 → ℤ;  hm : m ≠ 0;  h : ‖x + (latticeVector e ↑n) m‖ < R  ⊢ False
  obtain ⟨k, hk⟩ := Function.ne_iff.1 hm
  --> k : Fin 3;  hk : m k ≠ 0 k
  rw [dist_comm, ← dist_add_right _ _ (latticeVector e n m), dist_eq_norm] at hx
  --> hx : ‖z + (latticeVector e ↑n) m - (x + (latticeVector e ↑n) m)‖ ≤ R
  have h₁ := hR (z + latticeVector e n m) k
    (by linarith [norm_le_insert' (z + latticeVector e n m) (x + latticeVector e n m)])
  --> h₁ : |⟪dualEdge e k, z + (latticeVector e ↑n) m⟫| < ↑n / 2
  rw [inner_add_right, inner_dualEdge_latticeVector he] at h₁
  --> h₁ : |⟪dualEdge e k, z⟫ + ↑n * ↑(m k)| < ↑n / 2
  have h₂ : (n : ℝ) ≤ |(n * m k : ℝ)| := by
    rw [abs_mul, Nat.abs_cast]
    --> ⊢ ↑n ≤ ↑n * |↑(m k)|
    exact le_mul_of_one_le_right n.cast_nonneg (mod_cast Int.one_le_abs hk)
  linarith [abs_add' (n * m k : ℝ) ⟪dualEdge e k, z⟫, abs_le.2 (hz k)]

/-- Every smooth even function is approximated by smooth even periodic functions. -/
theorem exists_approximates (f : Space → ℝ) (hf : ContDiff ℝ (⊤ : ℕ∞) f) (hev : ∀ x, f (-x) = f x) :
    ∃ f', Approximates e f' f ∧ ∀ n > 0,
      ContDiff ℝ (⊤ : ℕ∞) (f' n) ∧ (∀ x, f' n (-x) = f' n x) ∧ IsLatticePeriodic e n (f' n) := by
  obtain ⟨c, hc, hin⟩ := exists_inradius e
  --> c : ℝ;  hc : c > 0
  --> hin : ∀ (n : ℕ) (x : Space) (k : Fin 3), ‖x‖ < 2 * (c * ↑n) → |⟪dualEdge e k, x⟫| < ↑n / 2
  let β : ContDiffBump (0 : Space) := ⟨2⁻¹, 1, by norm_num, by norm_num⟩
  have hβ (x) : ‖β x‖ ≤ 1 := (abs_of_nonneg β.nonneg).trans_le β.le_one
  have hcut (n : ℕ) : ContDiff ℝ (⊤ : ℕ∞) fun x => β ((c * n)⁻¹ • x) :=
    β.contDiff.comp (contDiff_const_smul _)
  -- Cut `f` off smoothly within the cell, so that its periodic images don't overlap.
  let g (n : ℕ) (x : Space) := β ((c * n)⁻¹ • x) * f x
  have hR := tendsto_natCast_atTop_atTop.const_mul_atTop hc
  --> hR : Tendsto (fun x => c * ↑x) atTop atTop
  have heq {n : ℕ} (hn : 0 < n) {z x} :=
    periodise_eq he (f := g n) (z := z) (x := x) (hin n) fun x hx =>
      mul_eq_zero_of_left (β.zero_of_le_dist <| by
        --> n : ℕ;  hn : 0 < n;  z x✝ x : Space;  hx : c * ↑n ≤ ‖x‖  ⊢ β.rOut ≤ dist ((c * ↑n)⁻¹ • x) 0
        rw [dist_zero_right, norm_smul_of_nonneg (by positivity)]
        --> ⊢ β.rOut ≤ (c * ↑n)⁻¹ * ‖x‖
        exact (one_le_inv_mul₀ (by positivity)).2 hx) _
  --> heq : ∀ {n : ℕ}, 0 < n → ∀ {z x : Space}, z ∈ centredCell e n → dist x z ≤ c * ↑n → periodise e n (g n) x = g n x
  have hloc {n : ℕ} (hn : 0 < n) {z} (hz : z ∈ centredCell e n) : periodise e n (g n) =ᶠ[𝓝 z] g n :=
    mem_of_superset (Metric.closedBall_mem_nhds z (by positivity)) fun _ => heq hn hz
  -- Near any given point, the cutoff eventually does nothing.
  refine ⟨fun n => periodise e n (g n), ⟨fun x => ?_, fun x => ?_, fun k => ?_⟩, fun n hn =>
    ⟨contDiff_iff_contDiffAt.2 fun x => ?_,
      periodise_neg e n fun x => by simp only [g, smul_neg, β.neg, hev], periodic_periodise e n _⟩⟩
  --> x : Space  ⊢ ∀ᶠ (n : ℕ) in atTop, periodise e n (g n) =ᶠ[𝓝 x] f
  · filter_upwards [eventually_gt_atTop 0, eventually_mem_centredCell e x,
        (hR.inv_tendsto_atTop.zero_smul_const x).eventually β.eventuallyEq_one.eventually_nhds]
      with n hn hx h
    --> n : ℕ;  hn : 0 < n;  hx : x ∈ centredCell e n
    --> h : ∀ᶠ (x : Space) in 𝓝 ((fun x => c * ↑x)⁻¹ n • x), ↑β x = 1 x
    filter_upwards [hloc hn hx, ((continuous_const_smul (c * n)⁻¹).tendsto x).eventually h]
      with y h₁ h₂
    --> y : Space;  h₁ : periodise e n (g n) y = g n y;  h₂ : ↑β ((c * ↑n)⁻¹ • y) = 1 ((c * ↑n)⁻¹ • y)
    --> ⊢ periodise e n (g n) y = f y
    exact h₁.trans ((congrArg (· * f y) h₂).trans (one_mul _))
  --> x : Space  ⊢ ∀ᶠ (n : ℕ) in atTop, ∀ z ∈ centredCell e n, |periodise e n (g n) (z - x)| ≤ |f (z - x)|
  · filter_upwards [eventually_gt_atTop 0, hR.eventually_ge_atTop ‖x‖] with n hn hx z hz
    --> n : ℕ;  hn : 0 < n;  hx : ‖x‖ ≤ c * ↑n;  z : Space;  hz : z ∈ centredCell e n
    rw [heq hn hz (by rwa [dist_self_sub_left]), abs_mul]
    --> ⊢ |↑β ((c * ↑n)⁻¹ • (z - x))| * |f (z - x)| ≤ |f (z - x)|
    exact mul_le_of_le_one_left (abs_nonneg _) (hβ _)
  -- Its own gradient falls with the size of the cell.
  --> k : Fin 3
  --> ⊢ ∃ C ≥ 0, ∀ᶠ (n : ℕ) in atTop, ∀ z ∈ centredCell e n, |axisDeriv (periodise e n (g n)) k z| ≤ |axisDeriv f k z| + |f z| * C
  · obtain ⟨C, hC⟩ := (continuous_axisDeriv β.contDiff k).bounded_above_of_compact_support
      (β.hasCompactSupport.fderiv_apply ℝ _)
    --> C : ℝ;  hC : ∀ (x : Space), ‖axisDeriv (↑β) k x‖ ≤ C
    refine ⟨C, (norm_nonneg _).trans (hC 0), ?_⟩
    --> ⊢ ∀ᶠ (n : ℕ) in atTop, ∀ z ∈ centredCell e n, |axisDeriv (periodise e n (g n)) k z| ≤ |axisDeriv f k z| + |f z| * C
    filter_upwards [eventually_gt_atTop 0, hR.eventually_ge_atTop 1] with n hn h₁ z hz
    --> n : ℕ;  hn : 0 < n;  h₁ : 1 ≤ c * ↑n;  z : Space;  hz : z ∈ centredCell e n
    rw [axisDeriv, (hloc hn hz).fderiv_eq,
      fderiv_fun_mul ((hcut n).differentiable (by simp) z) (hf.differentiable (by simp) z),
      fderiv_comp_smul]
    --> ⊢ |(↑β ((c * ↑n)⁻¹ • z) • fderiv ℝ f z + f z • (c * ↑n)⁻¹ • fderiv ℝ (↑β) ((c * ↑n)⁻¹ • z)) (EuclideanSpace.single k 1)| ≤ |axisDeriv f k z| + |f z| * C
    have h₂ : ‖(c * n)⁻¹‖ ≤ 1 := (abs_of_nonneg (by positivity)).trans_le (inv_le_one_of_one_le₀ h₁)
    simp only [add_apply, smul_apply, smul_eq_mul, ← Real.norm_eq_abs]
    --> ⊢ ‖↑β ((c * ↑n)⁻¹ • z) * (fderiv ℝ f z) (EuclideanSpace.single k 1) + f z * ((c * ↑n)⁻¹ * (fderiv ℝ (↑β) ((c * ↑n)⁻¹ • z)) (EuclideanSpace.single k 1))‖ ≤ ‖axisDeriv f k z‖ + ‖f z‖ * C
    exact norm_add_le_of_le ((norm_mul_le_of_le (hβ _) le_rfl).trans_eq (one_mul _))
      (norm_mul_le_of_le le_rfl ((norm_mul_le_of_le h₂ (hC _)).trans_eq (one_mul _)))
  --> n : ℕ;  hn : n > 0;  x : Space  ⊢ ContDiffAt ℝ (↑⊤) ((fun n => periodise e n (g n)) n) x
  · obtain ⟨m, hm⟩ := exists_add_mem_centredCell he hn x
    --> m : Fin 3 → ℤ;  hm : x + (latticeVector e ↑n) m ∈ centredCell e n
    have h := (((hcut n).mul hf).contDiffAt.congr_of_eventuallyEq (hloc hn hm)).comp x
      (f := (· + latticeVector e n m)) (contDiffAt_id.add contDiffAt_const)
    --> h : ContDiffAt ℝ (↑⊤) (periodise e n (g n) ∘ fun x => x + (latticeVector e ↑n) m) x
    simpa only [Function.comp_def, periodic_periodise e n _ m] using h

end Jellium.Kick

end Jellium.Upper.Kick.Periodise

section Jellium.Upper.Kick.Multiplier

/-!
# A unitary Fourier multiplier for every electron

Convolving each electron of spin `σ` with a unitary weight `W σ` keeps the norm and the kinetic
energy of a periodic state. The weights cancel for every electron that is integrated out, so the new
pair density is the old two-particle density matrix integrated against four weights.

A `Weight` is a finite complex measure, and is *unitary* if its Fourier transform has modulus 1. An
`Electron` is a position and a spin. The torus is `region e n`, which has `n` cells with the edges
`e` along each side.

## Main statements

* `IsTorusFunction.torusInner_convolve`: the norm is unchanged.
* `IsTorusFunction.torusInner_convolve_vecCons₂`: the new pair density.
* `torusKinetic_convolve`: the kinetic energy is unchanged.
-/

open MeasureTheory Filter Topology Jellium.Math
open Matrix (vecCons)
open scoped Shortcuts ComplexConjugate

namespace Jellium.Kick

variable {e : Fin 3 → Space} {n N up : ℕ} {W : Bool → Weight Space}

instance : IsFiniteMeasure (volume.restrict (region e n)) :=
  isFiniteMeasure_restrict.2 (volume_region_ne_top e n)

instance : IsFiniteMeasure (electronMeasure (region e n)) := inferInstance

instance (Ω : Set Space) : SigmaFinite (electronMeasure Ω) := inferInstance

/-- The operator that convolves an electron of spin `σ` with `W σ`. -/
noncomputable def spinConvolution (W : Bool → Weight Space) : ManyBody.OneBody Electron Space where
  weight z := W z.2
  source z s := (z.1 - s, z.2)
  measurable_source := by fun_prop
  measurable_weight {Y _ x f} hx hf :=
    (measurable_from_prod_countable_left (f := fun p : Y × Bool => (W p.2).avg fun s => f (p.1, s))
      fun σ => (hf.avg (W σ)).measurable).comp (measurable_id.prodMk hx.snd)
  bounded := (Finite.exists_le fun σ => (W σ).mass).imp fun _ h _ => h _

/-- `F` with each electron of spin `σ` convolved with `W σ`. -/
noncomputable def convolve (W : Bool → Weight Space) (F : (Fin N → Electron) → ℂ)
    (z : Fin N → Electron) : ℂ :=
  (Weight.pi fun i => W (z i).2).avg fun s => F fun i => ((z i).1 - s i, (z i).2)

theorem convolve_withSpin (F : (Fin N → Electron) → ℂ) (σ : Fin N → Bool) (x : Fin N → Space) :
    convolve W F (withSpin σ x) =
      (Weight.pi fun i => W (σ i)).avg fun s => F (withSpin σ (x - s)) :=
  rfl

theorem withSpin_vecCons (s : Bool) (σ : Fin N → Bool) (r : Space) (x : Fin N → Space) :
    withSpin (vecCons s σ) (vecCons r x) = vecCons (r, s) (withSpin σ x) :=
  funext (Fin.cases rfl fun _ => rfl)

variable (e n) in
/-- The inner product of two wave functions on the torus, linear in the first. -/
noncomputable def torusInner (F G : (Fin N → Electron) → ℂ) : ℂ :=
  ∫ z, F z * conj (G z) ∂configMeasure (region e n)

theorem torusInner_self (F : (Fin N → Electron) → ℂ) :
    torusInner e n F F = (∫ z, ‖F z‖ ^ 2 ∂configMeasure (region e n) : ℝ) := by
  simp only [torusInner, Complex.mul_conj', ← Complex.ofReal_pow, integral_complex_ofReal]

variable (e n) in
/-- A bounded continuous function of `N` electrons on the torus. -/
structure IsTorusFunction (F : (Fin N → Electron) → ℂ) : Prop where
  continuous : Continuous F
  periodic : ∀ σ, IsMultiPeriodic e n fun x => F (withSpin σ x)
  bounded : ∃ C, ∀ z, ‖F z‖ ≤ C

variable (e n) in
/-- A bounded continuous function of one electron on the torus. -/
def IsTorusOrbital (f : Electron → ℂ) : Prop :=
  Continuous f ∧ (∀ σ, IsLatticePeriodic e n fun r => f (r, σ)) ∧ ∃ C, ∀ z, ‖f z‖ ≤ C

namespace IsTorusFunction

theorem inDomain {F : (Fin N → Electron) → ℂ} (hF : IsTorusFunction e n F) :
    ManyBody.InDomain (IsTorusOrbital e n) F := by
  refine ⟨⟨hF.continuous.measurable, hF.bounded⟩, fun i z =>
    ⟨hF.continuous.comp (by fun_prop), fun σ m r => ?_, hF.bounded.imp fun _ h _ => h _⟩⟩
  --> i : Fin N;  z : Fin N → Electron;  σ : Bool;  m : Fin 3 → ℤ;  r : Space
  --> ⊢ (fun r => (fun a => F (Function.update z i a)) (r, σ)) (r + (latticeVector e ↑n) m) = (fun r => (fun a => F (Function.update z i a)) (r, σ)) r
  refine .trans (congrArg F (funext fun j => ?_))
    (hF.periodic (fun j => (Function.update z i (r, σ) j).2)
      (Pi.single i m) fun j => (Function.update z i (r, σ) j).1)
  --> j : Fin N
  --> ⊢ Function.update z i (r + (latticeVector e ↑n) m, σ) j = withSpin (fun j => (Function.update z i (r, σ) j).2) ((fun j => (Function.update z i (r, σ) j).1) + fun i_1 => (latticeVector e ↑n) (Pi.single i m i_1)) j
  by_cases h : j = i <;> simp [withSpin, h]

/-- Convolution preserves boundedness, continuity and periodicity. -/
theorem convolve {F : (Fin N → Electron) → ℂ} (hF : IsTorusFunction e n F)
    (W : Bool → Weight Space) : IsTorusFunction e n (convolve W F) := by
  obtain ⟨hc, hp, C, hC⟩ := hF
  --> hc : Continuous F;  hp : ∀ (σ : Fin N → Bool), IsMultiPeriodic e n fun x => F (withSpin σ x);  C : ℝ
  --> hC : ∀ (z : Fin N → Electron), ‖F z‖ ≤ C
  obtain ⟨D, hD⟩ := Finite.exists_le fun σ : Fin N → Bool => (Weight.pi fun i => W (σ i)).mass * C
  --> D : ℝ;  hD : ∀ (i : Fin N → Bool), (Weight.pi fun i_1 => W (i i_1)).mass * C ≤ D
  refine ⟨continuous_of_withSpin fun σ => ?_, fun σ m x => ?_, D,
      fun z => (Weight.norm_avg_le _ fun _ => hC _).trans (hD _)⟩ <;>
    simp only [convolve_withSpin]
  --> σ : Fin N → Bool
  --> ⊢ Continuous fun x => (Weight.pi fun i => W (σ i)).avg fun s => F (withSpin σ (x - s))
  · exact Weight.continuous_avg _ (by fun_prop) fun _ _ => hC _
  --> σ : Fin N → Bool;  m : Fin N → Fin 3 → ℤ;  x : Fin N → Space
  --> ⊢ ((Weight.pi fun i => W (σ i)).avg fun s => F (withSpin σ ((x + fun i => (latticeVector e ↑n) (m i)) - s))) = (Weight.pi fun i => W (σ i)).avg fun s => F (withSpin σ (x - s))
  · simp only [add_sub_right_comm, hp σ m]

variable {F G : (Fin (N + 1) → Electron) → ℂ} (hF : IsTorusFunction e n F)
  (hG : IsTorusFunction e n G)
include hF

/-- If we hold one electron fixed, we get a function of the others on the torus. -/
theorem tail (x : Electron) : IsTorusFunction e n fun z => F (vecCons x z) :=
  ⟨hF.continuous.comp (by fun_prop),
    fun σ => by simpa only [withSpin_vecCons] using (hF.periodic (vecCons x.2 σ)).tail x.1,
    hF.bounded.imp fun _ h _ => h _⟩

/-- A function on the torus is periodic in its first electron. -/
theorem head (m : Fin 3 → ℤ) (r : Space) (s : Bool) (z : Fin N → Electron) :
    F (vecCons (r + latticeVector e n m, s) z) = F (vecCons (r, s) z) := by
  have h := (hF.periodic (vecCons s fun i => (z i).2)).head m r fun i => (z i).1
  --> h : F (withSpin (vecCons s fun i => (z i).2) (vecCons (r + (latticeVector e ↑n) m) fun i => (z i).1)) = F (withSpin (vecCons s fun i => (z i).2) (vecCons r fun i => (z i).1))
  rwa [withSpin_vecCons, withSpin_vecCons] at h

include hG

/-- The weights of the first electron come out of an integral over the others. -/
theorem torusInner_convolve_vecCons {M : ℕ} {ι : (Fin M → Electron) → Fin N → Electron}
    (hι : Continuous ι) (r : Space) (σ : Bool) :
    torusInner e n (fun z => Kick.convolve W F (vecCons (r, σ) (ι z)))
        (fun z => Kick.convolve W G (vecCons (r, σ) (ι z))) =
      (W σ).pair.avg fun p =>
        torusInner e n (fun z => Kick.convolve W (fun z => F (vecCons (r - p.1, σ) z)) (ι z))
          (fun z => Kick.convolve W (fun z => G (vecCons (r - p.2, σ) z)) (ι z)) :=
  (spinConvolution W).integral_each_vecCons hF.inDomain.1 hG.inDomain.1 hι.measurable hι.measurable
    (r, σ) (r, σ)

/-- The transition density matrix of the first electron is bounded and continuous. -/
theorem torusInner_vecCons :
    let f (p : Electron × Electron) := torusInner e n (F <| vecCons p.1 ·) (G <| vecCons p.2 ·)
    Continuous f ∧ ∃ C, ∀ p, ‖f p‖ ≤ C := by
  obtain ⟨hf, -, C, hC⟩ := hF
  --> hf : Continuous F;  C : ℝ;  hC : ∀ (z : Fin (N + 1) → Electron), ‖F z‖ ≤ C
  obtain ⟨hg, -, D, hD⟩ := hG
  --> hg : Continuous G;  D : ℝ;  hD : ∀ (z : Fin (N + 1) → Electron), ‖G z‖ ≤ D
  have h (z z') := norm_mul_le_of_le (hC z) ((Complex.norm_conj _).trans_le (hD z'))
  --> h : ∀ (z z' : Fin (N + 1) → Electron), ‖F z * (starRingEnd ℂ) (G z')‖ ≤ C * D
  exact ⟨continuous_of_dominated (fun _ => Continuous.aestronglyMeasurable (by fun_prop))
      (fun _ => .of_forall fun _ => h _ _) (integrable_const (C * D))
      (.of_forall fun _ => by fun_prop),
    _, fun _ => norm_integral_le_of_norm_le_const (.of_forall fun _ => h _ _)⟩

/-- An inner product is the trace of the first electron's transition density matrix. -/
theorem torusInner_eq_sum :
    torusInner e n F G =
      ∑ σ, ∫ r in region e n, torusInner e n (F <| vecCons (r, σ) ·) (G <| vecCons (r, σ) ·) :=
  (integral_eq_integral_vecCons (integrable_configMeasure (isCompact_region e n)
      (hF.continuous.mul hG.continuous.star))).trans <|
    integral_electronMeasure (isCompact_region e n)
      ((hF.torusInner_vecCons hG).1.comp₂ continuous_id continuous_id)

end IsTorusFunction

variable (he : 0 < cellVolume e) (hn : 0 < n)
include he hn

/-- A unitary weight keeps the trace of a periodic kernel. -/
theorem _root_.Jellium.Math.Weight.IsUnitary.integral_avg_pair {W : Weight Space} (hW : W.IsUnitary)
    {C : ℝ} (f : Space → Space → ℂ) (hf : Continuous fun p : Space × Space => f p.1 p.2)
    (hC : ∀ x y, ‖f x y‖ ≤ C) (hp : ∀ d, IsLatticePeriodic e n fun r => f r (d + r)) :
    ∫ r in region e n, W.pair.avg (fun p => f (r - p.1) (r - p.2)) = ∫ r in region e n, f r r := by
  have h := hW.avg_pair (continuous_parametric_integral_of_continuous (μ := volume)
      (f := fun d r => f r (d + r)) (by fun_prop) (isCompact_region e n))
    fun _ => norm_integral_le_of_norm_le_const (.of_forall fun _ => hC _ _)
  --> h : (W.pair.avg fun p => ∫ (y : Space) in region e n, f y (p.1 - p.2 + y)) = ∫ (y : Space) in region e n, f y (0 + y)
  simp only [zero_add] at h
  --> h : (W.pair.avg fun p => ∫ (y : Space) in region e n, f y (p.1 - p.2 + y)) = ∫ (y : Space) in region e n, f y y
  rw [Weight.integral_avg_of_bounded _ (Continuous.measurable (by fun_prop)) fun _ _ => hC _ _, ← h]
  --> ⊢ (W.pair.avg fun s => ∫ (y : Space) in region e n, f (y - s.1) (y - s.2)) = W.pair.avg fun p => ∫ (y : Space) in region e n, f y (p.1 - p.2 + y)
  refine Weight.avg_congr _ fun p => ?_
  --> p : Space × Space
  --> ⊢ ∫ (y : Space) in region e n, f (y - p.1) (y - p.2) = ∫ (y : Space) in region e n, f y (p.1 - p.2 + y)
  rw [← (hp _).setIntegral_comp_add he (by fun_prop) hn (-p.1)]
  --> ⊢ … = ∫ (y : Space) in region e n, f (-p.1 + y) (p.1 - p.2 + (-p.1 + y))
  simp only [neg_add_eq_sub, sub_add_sub_cancel']

/-- Convolution with unitary weights keeps the inner products of periodic orbitals. -/
theorem isIsometry_spinConvolution (hW : ∀ σ, (W σ).IsUnitary) :
    (spinConvolution W).IsIsometry (electronMeasure (region e n)) (IsTorusOrbital e n) := by
  have moved {f} (h : IsTorusOrbital e n f) : Continuous ((spinConvolution W).apply f) :=
    continuous_prod_of_discrete_right.2 fun σ => (W σ).continuous_avg
      (F := fun r s => f (r - s, σ)) (h.1.comp (by fun_prop)) fun _ _ => h.2.2.choose_spec _
  intro f g hf hg
  --> f g : Electron → ℂ;  hf : IsTorusOrbital e n f;  hg : IsTorusOrbital e n g
  --> ⊢ ∫ (x : Electron), (spinConvolution W).apply f x * (starRingEnd ℂ) ((spinConvolution W).apply g x) ∂electronMeasure (region e n) = ∫ (x : Electron), f x * (starRingEnd ℂ) (g x) ∂electronMeasure (region e n)
  have := And.intro (moved hf) (moved hg)
  --> this : Continuous ((spinConvolution W).apply f) ∧ Continuous ((spinConvolution W).apply g)
  obtain ⟨⟨_, _⟩, ⟨_, pf, C, hC⟩, _, pg, D, hD⟩ := And.intro this (And.intro hf hg)
  --> left✝² : Continuous ((spinConvolution W).apply f);  right✝ : Continuous ((spinConvolution W).apply g)
  --> left✝¹ : Continuous f;  pf : ∀ (σ : Bool), IsLatticePeriodic e ↑n fun r => f (r, σ);  C : ℝ
  --> hC : ∀ (z : Electron), ‖f z‖ ≤ C;  left✝ : Continuous g
  --> pg : ∀ (σ : Bool), IsLatticePeriodic e ↑n fun r => g (r, σ);  D : ℝ;  hD : ∀ (z : Electron), ‖g z‖ ≤ D
  rw [integral_electronMeasure (isCompact_region e n) (by fun_prop),
    integral_electronMeasure (isCompact_region e n) (by fun_prop)]
  --> ⊢ ∑ s, ∫ (r : Space) in region e n, (spinConvolution W).apply f (r, s) * (starRingEnd ℂ) ((spinConvolution W).apply g (r, s)) = ∑ s, ∫ (r : Space) in region e n, f (r, s) * (starRingEnd ℂ) (g (r, s))
  simp only [ManyBody.OneBody.apply, ← Weight.avg_pair_mul]
  --> ⊢ (∑ x, ∫ (r : Space) in region e n, ((spinConvolution W).weight (r, x)).pair.avg fun p => f ((spinConvolution W).source (r, x) p.1) * (starRingEnd ℂ) (g ((spinConvolution W).source (r, x) p.2))) = …
  exact Finset.sum_congr rfl fun σ _ =>
    (hW σ).integral_avg_pair he hn (fun x y => f (x, σ) * conj (g (y, σ))) (by fun_prop)
      (fun _ _ => norm_mul_le_of_le (hC _) ((Complex.norm_conj _).trans_le (hD _)))
      fun d m r => by simp only [← add_assoc, pf σ m, pg σ m]

/-- **Unitarity on the torus**: convolving every electron keeps all inner products. -/
theorem IsTorusFunction.torusInner_convolve (hW : ∀ σ, (W σ).IsUnitary)
    {F G : (Fin N → Electron) → ℂ} (hF : IsTorusFunction e n F) (hG : IsTorusFunction e n G) :
    torusInner e n (Kick.convolve W F) (Kick.convolve W G) = torusInner e n F G :=
  ManyBody.OneBody.integral_each_mul (isIsometry_spinConvolution he hn hW) hF.inDomain hG.inDomain

/-- The pair density after the convolution. -/
theorem IsTorusFunction.torusInner_convolve_vecCons₂ (hW : ∀ σ, (W σ).IsUnitary)
    {F : (Fin (N + 2) → Electron) → ℂ} (hF : IsTorusFunction e n F) (x y : Space) (σ τ : Bool) :
    (∫ z, ‖Kick.convolve W F (vecCons (x, σ) (vecCons (y, τ) z))‖ ^ 2
        ∂configMeasure (region e n) : ℝ) =
      (W σ).pair.avg fun p => (W τ).pair.avg fun q =>
        torusInner e n (fun z => F (vecCons (x - p.1, σ) (vecCons (y - q.1, τ) z)))
          (fun z => F (vecCons (x - p.2, σ) (vecCons (y - q.2, τ) z))) := by
  have h := ManyBody.OneBody.densityMatrix_each (isIsometry_spinConvolution he hn hW) hF.inDomain
    hF.inDomain (add_comm N 2) ![(x, σ), (y, τ)] ![(x, σ), (y, τ)]
  --> h : ManyBody.densityMatrix (electronMeasure (region e n)) ⋯ ((spinConvolution W).each F) ((spinConvolution W).each F) ![(x, σ), (y, τ)] ![(x, σ), (y, τ)] = (spinConvolution W).conjugate (ManyBody.densityMatrix (electronMeasure (region e n)) ⋯ F F) ![(x, σ), (y, τ)] ![(x, σ), (y, τ)]
  simp only [ManyBody.OneBody.conjugate, ManyBody.densityMatrix, Matrix.tail_cons,
    Matrix.cons_vecAppend, Matrix.empty_vecAppend] at h
  exact (torusInner_self _).symm.trans h

/-! ### Derivatives -/

/-- Continuous periodic functions are bounded. -/
theorem isTorusFunction_of_periodic {F : (Fin N → Electron) → ℂ}
    (hc : ∀ σ, Continuous fun x => F (withSpin σ x))
    (hp : ∀ σ, IsMultiPeriodic e n fun x => F (withSpin σ x)) : IsTorusFunction e n F := by
  choose C hC using fun σ => exists_bound_of_periodic he hn (hc σ) (hp σ)
  --> C : (Fin N → Bool) → ℝ;  hC : ∀ (σ : Fin N → Bool) (x : Fin N → Space), ‖F (withSpin σ x)‖ ≤ C σ
  obtain ⟨D, hD⟩ := Finite.exists_le C
  --> D : ℝ;  hD : ∀ (i : Fin N → Bool), C i ≤ D
  exact ⟨continuous_of_withSpin hc, hp, D,
    fun z => (hC (fun i => (z i).2) fun i => (z i).1).trans (hD _)⟩

section Smooth

variable {f : (Fin N → Space) → ℂ} (V : Weight (Fin N → Space)) (hf : ContDiff ℝ (⊤ : ℕ∞) f)
  (hp : IsMultiPeriodic e n f)
include hp

omit he hn in
theorem periodic_fderiv : IsMultiPeriodic e n (fderiv ℝ f) := fun m x => by
  --> ⊢ fderiv ℝ f (x + fun i => (latticeVector e ↑n) (m i)) = fderiv ℝ f x
  simp only [← fderiv_comp_add_right, hp m]

include hf

/-- Convolution commutes with differentiation. -/
theorem fderiv_avg_comp_sub (x : Fin N → Space) :
    DifferentiableAt ℝ (fun x => V.avg fun s => f (x - s)) x ∧
    ∀ v, fderiv ℝ (fun x => V.avg fun s => f (x - s)) x v =
      V.avg fun s => fderiv ℝ f (x - s) v := by
  have hd := hf.continuous_fderiv (by simp)
  --> hd : Continuous (fderiv ℝ f)
  obtain ⟨C, hC⟩ := exists_bound_of_periodic he hn hf.continuous hp
  --> C : ℝ;  hC : ∀ (x : Fin N → Space), ‖f x‖ ≤ C
  obtain ⟨D, hD⟩ := exists_bound_of_periodic he hn hd (periodic_fderiv hp)
  --> D : ℝ;  hD : ∀ (x : Fin N → Space), ‖fderiv ℝ f x‖ ≤ D
  have i₀ (x) := V.integrable_mul (hf.continuous.comp' (continuous_sub_left x)).measurable
    fun _ => hC _
  --> i₀ : ∀ (x : Fin N → Space), Integrable (fun s => V.density s * f (x - s)) V.μ
  have i₁ : Integrable (fun s => V.density s • fderiv ℝ f (x - s)) V.μ :=
    V.integrable.smul_bdd D
      (hd.comp' (continuous_sub_left x)).aestronglyMeasurable (.of_forall fun _ => hD _)
  have h := hasFDerivAt_integral_of_dominated_of_fderiv_le
    (F := fun x s => V.density s * f (x - s)) (F' := fun x s => V.density s • fderiv ℝ f (x - s))
    univ_mem (.of_forall fun x => (i₀ x).1) (i₀ x) i₁.1
    (.of_forall fun s x _ =>
      (norm_smul_le _ _).trans (mul_le_mul_of_nonneg_left (hD _) (norm_nonneg _)))
    (V.integrable.norm.mul_const D) (.of_forall fun s x _ =>
      ((hasFDerivAt_comp_sub s).2 (hf.differentiable (by simp) _).hasFDerivAt).const_mul _)
  --> h : HasFDerivAt (fun x => ∫ (a : Fin N → Space), V.density a * f (x - a) ∂V.μ) (∫ (a : Fin N → Space), V.density a • fderiv ℝ f (x - a) ∂V.μ) x
  refine ⟨h.differentiableAt, fun v => ?_⟩
  --> v : Fin N → Space
  simp only [Weight.avg, h.fderiv, ContinuousLinearMap.integral_apply i₁, smul_apply, smul_eq_mul]

/-- Convolution with a finite measure preserves smoothness. -/
theorem contDiff_avg_comp_sub : ContDiff ℝ (⊤ : ℕ∞) fun x => V.avg fun s => f (x - s) := by
  refine contDiff_infty.2 fun k => ?_
  --> k : ℕ  ⊢ ContDiff ℝ ↑k fun x => V.avg fun s => f (x - s)
  induction k generalizing f with
  | zero =>
    --> ⊢ ContDiff ℝ ↑0 fun x => V.avg fun s => f (x - s)
    exact contDiff_zero.2
      (Differentiable.continuous fun x => (fderiv_avg_comp_sub he hn V hf hp x).1)
  | succ k ih =>
    --> ih : ∀ {f : (Fin N → Space) → ℂ}, ContDiff ℝ (↑⊤) f → IsMultiPeriodic e n f → ContDiff ℝ ↑k fun x => V.avg fun s => f (x - s)
    --> ⊢ ContDiff ℝ ↑(k + 1) fun x => V.avg fun s => f (x - s)
    choose h₁ h₂ using fderiv_avg_comp_sub he hn V hf hp
    --> h₁ : ∀ (x : Fin N → Space), DifferentiableAt ℝ (fun x => V.avg fun s => f (x - s)) x
    --> h₂ : ∀ (x v : Fin N → Space), (fderiv ℝ (fun x => V.avg fun s => f (x - s)) x) v = V.avg fun s => (fderiv ℝ f (x - s)) v
    refine (contDiff_succ_iff_fderiv_apply (n := k)).2 ⟨h₁, by simp, fun v => ?_⟩
    --> v : Fin N → Space  ⊢ ContDiff ℝ ↑k fun x => (fderiv ℝ (fun x => V.avg fun s => f (x - s)) x) v
    simp only [h₂]
    --> ⊢ ContDiff ℝ ↑k fun x => V.avg fun s => (fderiv ℝ f (x - s)) v
    exact ih ((contDiff_infty_iff_fderiv.1 hf).2.clm_apply contDiff_const)
      fun m x => DFunLike.congr_fun (periodic_fderiv hp m x) v

end Smooth

variable {Φ : (Fin (N + 1) → Electron) → ℂ} (hΦ : IsFermionic up Φ)
  (hp : ∀ σ, IsMultiPeriodic e n fun x => Φ (withSpin σ x))
include hΦ hp

/-- A one-body multiplier preserves antisymmetry and smoothness. -/
theorem isFermionic_convolve (W : Bool → Weight Space) : IsFermionic up (convolve W Φ) where
  smooth σ := by
    --> ⊢ ContDiff ℝ ↑⊤ fun x => convolve W Φ (withSpin σ x)
    simp only [convolve_withSpin]
    --> ⊢ ContDiff ℝ ↑⊤ fun x => (Weight.pi fun i => W (σ i)).avg fun s => Φ (withSpin σ (x - s))
    exact contDiff_avg_comp_sub he hn _ (hΦ.smooth σ) (hp σ)
  antisymm π z := by
    --> ⊢ convolve W Φ (z ∘ ⇑π) = ↑↑(Equiv.Perm.sign π) * convolve W Φ z
    rw [convolve, convolve, ← Weight.avg_const_mul]
    --> ⊢ ((Weight.pi fun i => W ((z ∘ ⇑π) i).2).avg fun s => Φ fun i => (((z ∘ ⇑π) i).1 - s i, ((z ∘ ⇑π) i).2)) = (Weight.pi fun i => W (z i).2).avg fun s => ↑↑(Equiv.Perm.sign π) * Φ fun i => ((z i).1 - s i, (z i).2)
    exact (Weight.avg_pi_perm (fun i => W (z i).2) π _).trans
      (Weight.avg_congr _ fun s => hΦ.antisymm π fun i => ((z i).1 - s i, (z i).2))
  spin z hz := integral_eq_zero_of_ae (.of_forall fun _ => mul_eq_zero_of_right _ (hΦ.spin _ hz))

/-- The derivative of `Φ` when the first electron moves along the axis `k`. -/
noncomputable def firstDeriv (Φ : (Fin (N + 1) → Electron) → ℂ) (k : Fin 3)
    (z : Fin (N + 1) → Electron) : ℂ :=
  fderiv ℝ (fun x => Φ (withSpin (fun i => (z i).2) x)) (fun i => (z i).1)
    (Pi.single 0 (EuclideanSpace.single k 1))

/-- The derivatives of a smooth periodic function are bounded and periodic. -/
theorem isTorusFunction_firstDeriv (k : Fin 3) : IsTorusFunction e n (firstDeriv Φ k) :=
  isTorusFunction_of_periodic he hn
    (fun σ => ((hΦ.smooth σ).continuous_fderiv (by simp)).clm_apply continuous_const)
    fun σ m x => DFunLike.congr_fun (periodic_fderiv (hp σ) m x) _

/-- The kinetic energy per electron is half the squared norm of the first electron's gradient. -/
theorem torusKinetic_eq_sum :
    torusKinetic e n Φ = 1 / 2 * ∑ k, (torusInner e n (firstDeriv Φ k) (firstDeriv Φ k)).re := by
  simp only [torusInner_self, Complex.ofReal_re]
  --> ⊢ torusKinetic e n Φ = 1 / 2 * ∑ x, ∫ (z : Fin (N + 1) → Electron), ‖firstDeriv Φ x z‖ ^ 2 ∂configMeasure (region e n)
  rw [← integral_finsetSum _ fun k _ => integrable_configMeasure (isCompact_region e n)
    ((isTorusFunction_firstDeriv he hn hΦ hp k).continuous.norm.fun_pow 2), ← integral_const_mul]
  --> ⊢ torusKinetic e n Φ = ∫ (a : Fin (N + 1) → Electron), 1 / 2 * ∑ i, ‖firstDeriv Φ i a‖ ^ 2 ∂configMeasure (region e n)
  exact integral_congr_ae (.of_forall fun z =>
    hΦ.kineticDensity_withSpin 0 (fun i => (z i).2) fun i => (z i).1)

/-- The convolution costs no kinetic energy. -/
theorem torusKinetic_convolve (hW : ∀ σ, (W σ).IsUnitary) :
    torusKinetic e n (convolve W Φ) = torusKinetic e n Φ := by
  have hD := isTorusFunction_firstDeriv he hn hΦ hp
  --> hD : ∀ (k : Fin 3), IsTorusFunction e n (firstDeriv Φ k)
  have h (k) : firstDeriv (convolve W Φ) k = convolve W (firstDeriv Φ k) := funext fun z => by
    --> k : Fin 3;  z : Fin (N + 1) → Electron
    --> ⊢ firstDeriv (convolve W Φ) k z = convolve W (firstDeriv Φ k) z
    simp only [firstDeriv, convolve_withSpin]
    --> ⊢ (fderiv ℝ (fun x => (Weight.pi fun i => W (z i).2).avg fun s => Φ (withSpin (fun i => (z i).2) (x - s))) fun i => (z i).1) (Pi.single 0 (EuclideanSpace.single k 1)) = convolve W (firstDeriv Φ k) z
    exact (fderiv_avg_comp_sub he hn _ (hΦ.smooth _) (hp _) _).2 _
  rw [torusKinetic_eq_sum he hn hΦ hp,
    torusKinetic_eq_sum he hn (isFermionic_convolve he hn hΦ hp W)
      ((isTorusFunction_of_periodic he hn
        (fun σ => (hΦ.smooth σ).continuous) hp).convolve W).periodic]
  --> ⊢ 1 / 2 * ∑ k, (torusInner e n (firstDeriv (convolve W Φ) k) (firstDeriv (convolve W Φ) k)).re = 1 / 2 * ∑ k, (torusInner e n (firstDeriv Φ k) (firstDeriv Φ k)).re
  simp only [h, (hD _).torusInner_convolve he hn hW (hD _)]

end Jellium.Kick

end Jellium.Upper.Kick.Multiplier

section Jellium.Upper.Kick.TorusMoments

/-!
# Moments of the Fermi sea on the torus

A *moment* is a density matrix with a factor `u` for each electron that is integrated out. By
Löwdin's rule, those of a Slater determinant are minors of the matrix of `u` between its orbitals.
We write them just as in infinite volume, in terms of a *frame*: a bounded family of vectors, whose
inner products are the one-body density matrix. Here the vector at `x` lists the values of the
occupied plane waves there. The general estimates for frames then hold uniformly in the size of the
torus.

The set `K s` contains the occupied momenta of spin `s`, as integer vectors, and `q` numbers the
orbitals.

## Main statements

* `IsFilling.integral_prod_mul_seaState`: the moments of the frame are those of the wave function.
* `exists_shadow`: distant kicks are nearly independent.
-/

open MeasureTheory Filter Topology Jellium.Math
open Matrix (vecCons vecMulVec)
open scoped Shortcuts ComplexConjugate ComplexInnerProductSpace

namespace Jellium.Kick

section FiniteDimension

variable {ι : Type*} [Fintype ι] [DecidableEq ι] {k : ℕ}

/-- In finite dimension a Fredholm minor is the bordered determinant of Andréief's identity. -/
theorem minorDet_eq_borderedDet {H : Type*} [NormedAddCommGroup H] [InnerProductSpace ℂ H]
    [CompleteSpace H] (B : OrthonormalBasis ι ℂ H) (T : H →L[ℂ] H) (a b : Fin k → H) :
    minorDet T a b = borderedDet (.of fun i j => ⟪B i, T (B j)⟫) (fun j i => ⟪B i, b j⟫)
      fun j i => ⟪a j, B i⟫ := by
  induction k generalizing T with
  | zero =>
    --> a b : Fin 0 → H
    have h := fredholmDet_one_add_sum_ketBra (fun i => (T - 1) (B i)) B
    --> h : fredholmDet (1 + ∑ a, ketBra ((T - 1) (B a)) (B a)) = (1 + Matrix.of fun a b => ⟪B a, (T - 1) (B b)⟫).det
    have h₁ : ∑ i, ketBra (B i) (B i) = 1 := B.sum_rankOne_eq_id
    simp only [← mul_ketBra (T - 1), ← Finset.mul_sum, h₁, mul_one, add_sub_cancel] at h
    --> h : fredholmDet T = (1 + Matrix.of fun a b => ⟪B a, (T - 1) (B b)⟫).det
    rw [minorDet, borderedDet_of_isEmpty, h]
    --> ⊢ (1 + Matrix.of fun a b => ⟪B a, (T - 1) (B b)⟫).det = (Matrix.of fun i j => ⟪B i, T (B j)⟫).det
    refine congrArg _ (Matrix.ext fun i j => ?_)
    --> i j : ι
    --> ⊢ (1 + Matrix.of fun a b => ⟪B a, (T - 1) (B b)⟫) i j = Matrix.of (fun i j => ⟪B i, T (B j)⟫) i j
    simp only [Matrix.add_apply, Matrix.one_apply, Matrix.of_apply, sub_apply, one_apply_eq_self,
      inner_sub_right, B.inner_eq_ite, add_sub_cancel]
  | succ k ih =>
    --> ih : ∀ (T : H →L[ℂ] H) (a b : Fin k → H), minorDet T a b = borderedDet (Matrix.of fun i j => ⟪B i, T (B j)⟫) (fun j i => ⟪B i, b j⟫) fun j i => ⟪a j, B i⟫
    --> a b : Fin (k + 1) → H
    rw [minorDet, borderedDet_succ, ih, ih]
    simp only [add_apply, inner_add_right, ketBra_apply, inner_smul_right, mul_comm ⟪a 0, _⟫]
    rfl

end FiniteDimension

variable (e : Fin 3 → Space) (n : ℕ) (K : Bool → Finset (Fin 3 → ℤ)) {k N M : ℕ} {u : Electron → ℂ}

/-- The momenta `K` hold the `n ^ 3` electrons of a torus. -/
structure IsFilling : Prop where
  volume_pos : 0 < cellVolume e
  size_pos : 0 < n
  card : ∑ s, (K s).card = n ^ 3

/-- The conjugate values at `x` of all occupied orbitals. -/
noncomputable def seaVec (x : Electron) : EuclideanSpace ℂ (Σ s, K s) :=
  .toLp 2 fun a => conj (waveOrbital e n a.1 a.2 x)

/-- The moments of the Fermi sea of both spins on the torus. -/
noncomputable def torusMoment (u : Electron → ℂ) (x y : Fin k → Electron) : ℂ :=
  frameMoment (electronMeasure (region e n)) (seaVec e n K) u x y

/-- A continuous periodic function of one electron. -/
structure IsTorusField {E : Type*} [TopologicalSpace E] (f : Electron → E) : Prop where
  continuous : Continuous f
  periodic : ∀ s m r, f (r + latticeVector e n m, s) = f (r, s)

variable {e n K}

instance : CompleteSpace (EuclideanSpace ℂ (Σ s, K s)) := inferInstance

instance : CompleteSpace (EuclideanSpace ℂ (Σ s, K s) →L[ℂ] EuclideanSpace ℂ (Σ s, K s)) :=
  FiniteDimensional.complete ℂ _

instance : SecondCountableTopology (EuclideanSpace ℂ (Σ s, K s)) := inferInstance

theorem IsTorusField.mul {E : Type*} [NormedRing E] {f g : Electron → E} (hf : IsTorusField e n f)
    (hg : IsTorusField e n g) : IsTorusField e n fun z => f z * g z :=
  ⟨hf.continuous.mul hg.continuous, fun s m r => by rw [hf.periodic, hg.periodic]⟩

theorem integrable_electron {E : Type*} [NormedAddCommGroup E] {f : Electron → E}
    (hf : Continuous f) : Integrable f (electronMeasure (region e n)) :=
  integrable_electronMeasure (isCompact_region e n) hf

theorem integrableOn_region {E : Type*} [NormedAddCommGroup E] {f : Space → E} (hf : Continuous f) :
    Integrable f (volume.restrict (region e n)) :=
  hf.continuousOn.integrableOn_compact (isCompact_region e n)

theorem continuous_integral_electron {Y E : Type*} [TopologicalSpace Y] [FirstCountableTopology Y]
    [LocallyCompactSpace Y] [NormedAddCommGroup E] [NormedSpace ℝ E] {f : Y → Electron → E}
    (hf : Continuous fun p : Y × Electron => f p.1 p.2) :
    Continuous fun y => ∫ z, f y z ∂electronMeasure (region e n) := by
  rw [electronMeasure, Measure.restrict_prod_eq_prod_univ]
  --> ⊢ … fun y => ∫ (z : Electron) in region e n ×ˢ Set.univ, f y z ∂volume.prod Measure.count
  exact continuous_parametric_integral_of_continuous hf ((isCompact_region e n).prod isCompact_univ)

@[fun_prop]
theorem continuous_seaVec : Continuous (seaVec e n K) :=
  (PiLp.continuous_toLp 2 _).comp (continuous_pi fun _ => (continuous_waveOrbital _ _).star)

/-- The inner products of the vectors `seaVec` are the one-body density matrix of the sea. -/
theorem inner_seaVec (he : 0 < cellVolume e) (x y : Electron) :
    ⟪seaVec e n K x, seaVec e n K y⟫ =
      if x.2 = y.2 then seaDensityMatrix e n (K x.2) (x.1 - y.1) else 0 := by
  rw [← sum_conj_seaOrbital_mul he (Fintype.equivFin _).symm, PiLp.inner_apply,
    ← (Fintype.equivFin (Σ s, K s)).symm.sum_comp]
  --> ⊢ ∑ i, ⟪(seaVec e n K x).ofLp ((Fintype.equivFin ((s : Bool) × ↥(K s))).symm i), (seaVec e n K y).ofLp ((Fintype.equivFin ((s : Bool) × ↥(K s))).symm i)⟫ = ∑ a, (starRingEnd ℂ) (seaOrbital e n (Fintype.equivFin ((s : Bool) × ↥(K s))).symm a y) * seaOrbital e n (Fintype.equivFin ((s : Bool) × ↥(K s))).symm a x
  simp only [seaVec, seaOrbital, RCLike.inner_apply, Complex.conj_conj]

/-- In a suitable basis, the components of `seaVec` are the orbitals in the order `q`. -/
theorem exists_basis_seaVec (q : Fin N ≃ Σ s, K s) :
    ∃ B : OrthonormalBasis (Fin N) ℂ (EuclideanSpace ℂ (Σ s, K s)), ∀ a x,
      ⟪B a, seaVec e n K x⟫ = conj (seaOrbital e n q a x) ∧
      ⟪seaVec e n K x, B a⟫ = seaOrbital e n q a x :=
  ⟨(EuclideanSpace.basisFun _ ℂ).reindex q.symm, fun a x => by
    --> ⊢ ⟪((EuclideanSpace.basisFun ((s : Bool) × ↥(K s)) ℂ).reindex q.symm) a, seaVec e n K x⟫ = (starRingEnd ℂ) (seaOrbital e n q a x) ∧ ⟪seaVec e n K x, ((EuclideanSpace.basisFun ((s : Bool) × ↥(K s)) ℂ).reindex q.symm) a⟫ = seaOrbital e n q a x
    simp [seaVec, seaOrbital, EuclideanSpace.inner_single_left, EuclideanSpace.inner_single_right]⟩

/-- The normalisation of the Fermi sea. -/
theorem seaState_mul_conj (q : Fin N ≃ Σ s, K s) (z z' : Fin N → Electron) :
    seaState e n q z * conj (seaState e n q z') =
      slater (seaOrbital e n q) z * conj (slater (seaOrbital e n q) z') / N.factorial := by
  rw [← Complex.ofReal_natCast, ← Real.mul_self_sqrt N.factorial.cast_nonneg]
  --> ⊢ … = … / ↑(√↑N.factorial * √↑N.factorial)
  simp only [seaState, map_mul, map_inv₀, Complex.conj_ofReal, Complex.ofReal_mul]
  --> ⊢ (↑√↑N.factorial)⁻¹ * slater (seaOrbital e n q) z * ((↑√↑N.factorial)⁻¹ * …) = slater (seaOrbital e n q) z * (starRingEnd ℂ) (slater (seaOrbital e n q) z') / (↑√↑N.factorial * ↑√↑N.factorial)
  ring

namespace IsFilling

variable (hK : IsFilling e n K)
include hK

theorem seaVec_periodic (s : Bool) (m : Fin 3 → ℤ) (r : Space) :
    seaVec e n K (r + latticeVector e n m, s) = seaVec e n K (r, s) := by
  simp only [seaVec, waveOrbital_mk, periodic_torusWave _ hK.volume_pos hK.size_pos m]

attribute [irreducible] seaVec

/-- Both spins together have one electron per cell. -/
theorem sum_seaDensityMatrix_zero : ∑ s, seaDensityMatrix e n (K s) 0 = (cellVolume e)⁻¹ := by
  simp only [seaDensityMatrix, ← Finset.smul_sum, torusWave, inner_zero_right, Finset.sum_const,
    ← Finset.sum_smul, hK.card]
  --> ⊢ (↑n ^ 3 * cellVolume e)⁻¹ • n ^ 3 • Complex.exp (↑0 * Complex.I) = ↑(cellVolume e)⁻¹
  simp [hK.size_pos.ne']

/-- The squared norms of the vectors `seaVec` are at most the density. -/
theorem isFrame : IsFrame (seaVec e n K) (cellVolume e)⁻¹ := by
  refine ⟨continuous_seaVec.stronglyMeasurable, fun x => (Finset.single_le_sum
    (fun s _ => sq_nonneg ‖seaVec e n K (x.1, s)‖) (Finset.mem_univ x.2)).trans_eq ?_⟩
  --> x : Electron  ⊢ ∑ x_1, ‖seaVec e n K (x.1, x_1)‖ ^ 2 = (cellVolume e)⁻¹
  simp only [← inner_self_eq_norm_sq (𝕜 := ℂ), inner_seaVec hK.volume_pos, ite_true, sub_self,
    RCLike.re_to_complex, ← Complex.re_sum, hK.sum_seaDensityMatrix_zero, Complex.ofReal_re]

/-- An integral over the torus is unchanged by a translation. -/
theorem integral_comp_add {E : Type*} [NormedAddCommGroup E] [NormedSpace ℝ E] [CompleteSpace E]
    {f : Electron → E} (hf : IsTorusField e n f) (a : Space) :
    ∫ z, f (a + z.1, z.2) ∂electronMeasure (region e n) =
      ∫ z, f z ∂electronMeasure (region e n) := by
  have := hf.continuous
  --> this : Continuous[_, PseudoMetricSpace.toUniformSpace.toTopologicalSpace] f
  rw [integral_electronMeasure (isCompact_region e n) (by fun_prop),
    integral_electronMeasure (isCompact_region e n) this]
  --> ⊢ ∑ s, ∫ (r : Space) in region e n, f (a + (r, s).1, (r, s).2) = ∑ s, ∫ (r : Space) in region e n, f (r, s)
  exact Finset.sum_congr rfl fun s _ => IsLatticePeriodic.setIntegral_comp_add
    (g := fun r => f (r, s)) hK.volume_pos (hf.periodic s) (by fun_prop) hK.size_pos a

/-- The frame resolves the identity. -/
theorem mixture_one : mixture (electronMeasure (region e n)) (seaVec e n K) (fun _ => 1) = 1 := by
  obtain ⟨B, hB⟩ := exists_basis_seaVec (e := e) (n := n) (Fintype.equivFin (Σ s, K s)).symm
  --> B : OrthonormalBasis (Fin (Fintype.card ((s : Bool) × ↥(K s)))) ℂ (EuclideanSpace ℂ ((s : Bool) × ↥(K s)))
  --> hB : ∀ (a : Fin (Fintype.card ((s : Bool) × ↥(K s)))) (x : Electron), ⟪B a, seaVec e n K x⟫ = (starRingEnd ℂ) (seaOrbital e n (Fintype.equivFin ((s : Bool) × ↥(K s))).symm a x) ∧ ⟪seaVec e n K x, B a⟫ = seaOrbital e n (Fintype.equivFin ((s : Bool) × ↥(K s))).symm a x
  refine ContinuousLinearMap.coe_injective (B.toBasis.ext fun b =>
    InnerProductSpace.ext_inner_left_basis B.toBasis fun a => ?_)
  --> b a : Fin (Fintype.card ((s : Bool) × ↥(K s)))
  --> ⊢ ⟪B.toBasis a, ↑… (B.toBasis b)⟫ = ⟪B.toBasis a, ↑1 (B.toBasis b)⟫
  simp only [B.coe_toBasis, ContinuousLinearMap.coe_coe,
    hK.isFrame.inner_mixture (integrable_const 1), hB, one_mul, one_apply_eq_self, B.inner_eq_ite,
    mul_comm _ (conj _)]
  --> ⊢ ∫ (x : Electron), (starRingEnd ℂ) (seaOrbital e n (Fintype.equivFin ((s : Bool) × ↥(K s))).symm a x) * seaOrbital e n (Fintype.equivFin ((s : Bool) × ↥(K s))).symm b x ∂electronMeasure (region e n) = if a = b then 1 else 0
  exact congrFun₂ (overlapMatrix_seaOrbital hK.volume_pos hK.size_pos _) a b

theorem one_add_mixture (hu : Continuous u) :
    1 + mixture (electronMeasure (region e n)) (seaVec e n K) (u · - 1) =
      mixture (electronMeasure (region e n)) (seaVec e n K) u := by
  rw [← hK.mixture_one,
    ← hK.isFrame.mixture_add (integrable_const 1) (integrable_electron (by fun_prop))]
  --> ⊢ (mixture (electronMeasure (region e n)) (seaVec e n K) fun x => 1 + (u x - 1)) = …
  simp only [add_sub_cancel]

/-- A moment is the determinant of the matrix of `u`, bordered by the orbitals at the held
electrons. -/
theorem torusMoment_eq (q : Fin N ≃ Σ s, K s) (hu : Continuous u) (x y : Fin k → Electron) :
    torusMoment e n K u x y =
      borderedDet (overlapMatrix (electronMeasure (region e n))
          (seaOrbital e n q) fun a z => u z * seaOrbital e n q a z)
        (fun j a => conj (seaOrbital e n q a (y j))) fun j a => seaOrbital e n q a (x j) := by
  obtain ⟨B, hB⟩ := exists_basis_seaVec (e := e) (n := n) q
  --> B : OrthonormalBasis (Fin N) ℂ (EuclideanSpace ℂ ((s : Bool) × ↥(K s)))
  --> hB : ∀ (a : Fin N) (x : Electron), ⟪B a, seaVec e n K x⟫ = (starRingEnd ℂ) (seaOrbital e n q a x) ∧ ⟪seaVec e n K x, B a⟫ = seaOrbital e n q a x
  rw [torusMoment, frameMoment, minorDet_eq_borderedDet B, hK.one_add_mixture hu]
  --> ⊢ (borderedDet (Matrix.of fun i j => ⟪B i, (mixture (electronMeasure (region e n)) (seaVec e n K) u) (B j)⟫) (fun j i => ⟪B i, seaVec e n K (y j)⟫) fun j i => ⟪seaVec e n K (x j), B i⟫) = …
  simp only [hK.isFrame.inner_mixture (integrable_electron hu), hB, overlapMatrix,
    mul_rotate' (conj _)]

/-- Without a kick, the moments are the density matrices of the Fermi sea. -/
theorem torusMoment_one (x y : Fin k → Electron) :
    torusMoment e n K (fun _ => 1) x y =
      (Matrix.of fun i j => ⟪seaVec e n K (x i), seaVec e n K (y j)⟫).det := by
  rw [torusMoment, frameMoment, hK.one_add_mixture continuous_const, hK.mixture_one]
  --> ⊢ (minorDet 1 (fun j => seaVec e n K (x j)) fun j => seaVec e n K (y j)) = …
  simpa only [one_apply_eq_self, fredholmDet_one, one_mul] using
    HasDet.one.minorDet_apply (fun j => seaVec e n K (x j)) fun j => seaVec e n K (y j)

/-- The moments as integrals over the other electrons. -/
theorem integral_prod_mul_seaState (hN : N = k + M) (q : Fin N ≃ Σ s, K s) (hu : Continuous u)
    (hu₀ : ∀ z, u z ≠ 0) (x y : Fin k → Electron) :
    ∫ z, (∏ i, u (z i)) * (seaState e n q (Matrix.vecAppend hN x z) *
        conj (seaState e n q (Matrix.vecAppend hN y z))) ∂configMeasure (region e n) =
      M.factorial / N.factorial * torusMoment e n K u x y := by
  simp only [seaState_mul_conj, ← mul_div_assoc, integral_div]
  --> ⊢ (∫ (a : Fin M → Electron), (∏ i, u (a i)) * (slater (seaOrbital e n q) (Matrix.vecAppend hN x a) * (starRingEnd ℂ) (slater (seaOrbital e n q) (Matrix.vecAppend hN y a))) ∂configMeasure (region e n)) / ↑N.factorial = …
  rw [ManyBody.integral_prod_mul_slater hN (fun _ _ => integrable_electron (by fun_prop)) hu₀,
    hK.torusMoment_eq q hu, div_mul_eq_mul_div, ManyBody.minor]

/-- The density matrices of the kicked sea depend continuously on the kick and on the ends. -/
theorem continuous_torusMoment {Y : Type*} [TopologicalSpace Y] [FirstCountableTopology Y]
    [LocallyCompactSpace Y] {u : Y → Electron → ℂ} {x y : Y → Fin k → Electron}
    (hu : Continuous fun p : Y × Electron => u p.1 p.2) (hx : Continuous x) (hy : Continuous y) :
    Continuous fun p => torusMoment e n K (u p) (x p) (y p) := by
  refine .congr ?_ fun p => (hK.torusMoment_eq (Fintype.equivFin _).symm (by fun_prop) _ _).symm
  --> ⊢ Continuous[inst✝², _] fun p => borderedDet (overlapMatrix (electronMeasure (region e n)) (seaOrbital e n (Fintype.equivFin ((s : Bool) × ↥(K s))).symm) fun a z => u p z * seaOrbital e n (Fintype.equivFin ((s : Bool) × ↥(K s))).symm a z) (fun j a => (starRingEnd ℂ) (seaOrbital e n (Fintype.equivFin ((s : Bool) × ↥(K s))).symm a (y p j))) fun j a => seaOrbital e n (Fintype.equivFin ((s : Bool) × ↥(K s))).symm a (x p j)
  exact .matrix_det <| .matrix_fromBlocks
    (continuous_matrix fun a b => continuous_integral_electron (by fun_prop))
    (continuous_matrix fun a j =>
      ((continuous_seaOrbital _ a).comp (continuous_pi_iff.1 hy j)).star)
    (continuous_matrix fun j a => ((continuous_seaOrbital _ a).comp (continuous_pi_iff.1 hx j)).neg)
    continuous_const

theorem isTorusField_smul_ketBra (hu : IsTorusField e n u) :
    IsTorusField e n fun z => (u z - 1) • ketBra (seaVec e n K z) (seaVec e n K z) :=
  ⟨(hu.continuous.fun_sub continuous_const).fun_smul (continuous_ketBra.comp' continuous_seaVec),
    fun s m r => by rw [hu.periodic, hK.seaVec_periodic]⟩

/-- The moments are invariant under translations. -/
theorem torusMoment_translate (hu : IsTorusField e n u) (a : Space) (x y : Fin k → Electron) :
    torusMoment e n K u ((fun z => (a + z.1, z.2)) ∘ x) ((fun z => (a + z.1, z.2)) ∘ y) =
      torusMoment e n K (fun z => u (a + z.1, z.2)) x y := by
  have := hu.continuous
  --> this : Continuous u
  rw [torusMoment, torusMoment,
    ← hK.isFrame.frameMoment_congr (integrable_electron (by fun_prop)) x y
      (f := fun z => seaVec e n K (a + z.1, z.2))
      ⟨Continuous.stronglyMeasurable (by fun_prop), fun _ => hK.isFrame.norm_sq_le _⟩
      fun x y => by simp only [inner_seaVec hK.volume_pos, add_sub_add_left_eq_sub]]
  --> ⊢ frameMoment (electronMeasure (region e n)) (seaVec e n K) u ((fun z => (a + z.1, z.2)) ∘ x) ((fun z => (a + z.1, z.2)) ∘ y) = frameMoment (electronMeasure (region e n)) (fun z => seaVec e n K (a + z.1, z.2)) (fun z => u (a + z.1, z.2)) x y
  simp only [frameMoment, mixture, Function.comp_apply]
  rw [← hK.integral_comp_add (hK.isTorusField_smul_ketBra hu) a]

end IsFilling

/-- **Clustering on the torus.** For a kick `v` with one held electron, there is a function `w` of
bounded integral, which we call its shadow. Another kick is correlated with `v` only as far as it,
or its own held electron, meets that shadow. The bound `C` depends on the bound `L` for the sizes of
the kicks, but not on the torus. -/
theorem exists_shadow (he : 0 < cellVolume e) {L : ℝ} :
    ∃ C, ∀ n K, IsFilling e n K → ∀ (v : Electron → ℂ) (x' y' : Electron),
      IsTorusField e n v → (∀ z, ‖v z‖ ≤ 1) → ∫ z, ‖v z - 1‖ ∂electronMeasure (region e n) ≤ L →
      ∃ w : Electron → ℝ,
        IsTorusField e n w ∧ (∀ z, 0 ≤ w z) ∧ ∫ z, w z ∂electronMeasure (region e n) ≤ C ∧
        ∀ (u : Electron → ℂ) x y, Continuous u → ∫ z, ‖u z - 1‖ ∂electronMeasure (region e n) ≤ L →
          ‖torusMoment e n K (fun z => u z * v z) ![x, x'] ![y, y'] -
              torusMoment e n K u ![x] ![y] * torusMoment e n K v ![x'] ![y']‖ ≤
            ∫ z, ‖u z - 1‖ * w z ∂electronMeasure (region e n) + (w x + w y) := by
  have hρ := (inv_pos.2 he).le
  --> hρ : 0 ≤ (cellVolume e)⁻¹
  obtain ⟨τ, hτ⟩ : ∃ τ, τ = L * (cellVolume e)⁻¹ + ((cellVolume e)⁻¹ + (cellVolume e)⁻¹) := ⟨_, rfl⟩
  let a := 4 * lipschitzConst (τ + τ) * (cellVolume e)⁻¹
  let b := 4 * clusterConst τ
  have ha : 0 ≤ a := by unfold a lipschitzConst detBound detConst; /-> ⊢ 0 ≤ 4 * (2 * Real.exp ((τ + τ + (τ + τ) + 1) ^ 2 / 2) * Real.exp (τ + τ + (τ + τ)) + Real.exp ((τ + τ) ^ 2 / 2) * Real.exp (τ + τ) * Real.exp (τ + τ)) * (cellVolume e)⁻¹ -/ positivity
  have hb : 0 ≤ b := by unfold b clusterConst detConst; /-> ⊢ 0 ≤ 4 * (2 * Real.exp ((√(τ * τ + τ * τ) + √(2 * (τ * τ)) + 1) ^ 2 / 2) * 2 * Real.exp (τ + τ)) -/ positivity
  refine ⟨a * L + b * τ, fun n K hK v x' y' ⟨hv, hvp⟩ hv₁ hvL => ?_⟩
  --> n : ℕ;  K : Bool → Finset (Fin 3 → ℤ);  hK : IsFilling e n K;  v : Electron → ℂ;  x' y' : Electron
  --> x✝ : IsTorusField e n v;  hv₁ : ∀ (z : Electron), ‖v z‖ ≤ 1
  --> hvL : ∫ (z : Electron), ‖v z - 1‖ ∂electronMeasure (region e n) ≤ L;  hv : Continuous v
  --> hvp : ∀ (s : Bool) (m : Fin 3 → ℤ) (r : Space), v (r + (latticeVector e ↑n) m, s) = v (r, s)
  --> ⊢ ∃ w, IsTorusField e n w ∧ (∀ (z : Electron), 0 ≤ w z) ∧ … ≤ a * L + b * τ ∧ …
  have hF := hK.isFrame
  --> hF : IsFrame (seaVec e n K) (cellVolume e)⁻¹
  have hvi := integrable_electron (e := e) (n := n) (hv.fun_sub (continuous_const (y := 1)))
  -- One positive operator of bounded trace dominates the kick `v` and its holes.
  --> hvi : Integrable (fun i => v i - 1) (electronMeasure (region e n))
  have hG := hτ ▸ hF.traceBound_envelope hρ hvi hvL x' y'
  --> hG : TraceBound (envelope (electronMeasure (region e n)) (seaVec e n K) v x' y') τ
  have hpos := (hF.dominates_envelope hvi x' y').nonneg
  --> hpos : ∀ (v_1 : EuclideanSpace ℂ ((s : Bool) × ↥(K s))), 0 ≤ ⟪v_1, (envelope (electronMeasure (region e n)) (seaVec e n K) v x' y') v_1⟫
  have hcl (u x y hu huL) :=
    hF.norm_frameMoment_sub_mul_le (u := u) hρ hu huL hvi hvL hv₁ x y x' y' hτ
  generalize envelope (electronMeasure (region e n)) (seaVec e n K) v x' y' = G at hG hpos hcl
  --> G : EuclideanSpace ℂ ((s : Bool) × ↥(K s)) →L[ℂ] EuclideanSpace ℂ ((s : Bool) × ↥(K s))
  --> hG : TraceBound G τ;  hpos : ∀ (v : EuclideanSpace ℂ ((s : Bool) × ↥(K s))), 0 ≤ ⟪v, G v⟫
  obtain ⟨q, hq⟩ : ∃ q : Electron → ℝ, ∀ z, q z = ⟪seaVec e n K z, G (seaVec e n K z)⟫.re :=
    ⟨_, fun _ => rfl⟩
  have hqc : Continuous q := by rw [funext hq]; /-> ⊢ Continuous fun x => ⟪seaVec e n K x, G (seaVec e n K x)⟫.re -/ fun_prop
  have hq₀ (z) : 0 ≤ q z := hq z ▸ (hpos _).1
  have htr {g : Electron → ℝ} (hg : Continuous g) :
      (trace (G * mixture (electronMeasure (region e n)) (seaVec e n K) fun z => g z)).re =
        ∫ z, g z * q z ∂electronMeasure (region e n) := by
    rw [← star_star G, ← hsInner, hF.hsInner_mixture (integrable_electron (by fun_prop)),
      ← RCLike.re_to_complex, ← integral_re (integrable_electron (by fun_prop))]
    --> ⊢ ∫ (x : Electron), RCLike.re (↑(g x) * ⟪(star G) (seaVec e n K x), seaVec e n K x⟫) ∂electronMeasure (region e n) = …
    simp only [← inner_star_apply (star G), star_star, RCLike.re_to_complex, Complex.re_ofReal_mul,
      hq]
  -- The shadow combines its density with the size of that kick.
  refine ⟨fun z => a * ‖v z - 1‖ + b * q z, ⟨by fun_prop, fun s m r => ?_⟩,
    fun z => add_nonneg (mul_nonneg ha (norm_nonneg _)) (mul_nonneg hb (hq₀ z)), ?_,
    fun u x y hu huL => ?_⟩
  --> s : Bool;  m : Fin 3 → ℤ;  r : Space
  --> ⊢ a * ‖v (r + (latticeVector e ↑n) m, s) - 1‖ + b * q (r + (latticeVector e ↑n) m, s) = a * ‖v (r, s) - 1‖ + b * q (r, s)
  · simp only [hq, hvp, hK.seaVec_periodic]
  --> ⊢ ∫ (z : Electron), (fun z => a * ‖v z - 1‖ + b * q z) z ∂electronMeasure (region e n) ≤ a * L + b * τ
  · have h := htr (continuous_const (y := 1))
    --> h : (trace (G * mixture (electronMeasure (region e n)) (seaVec e n K) fun z => ↑1)).re = ∫ (z : Electron), 1 * q z ∂electronMeasure (region e n)
    simp only [Complex.ofReal_one, hK.mixture_one, mul_one, one_mul] at h
    --> h : (trace G).re = ∫ (z : Electron), q z ∂electronMeasure (region e n)
    rw [integral_add (hvi.norm.const_mul a) ((integrable_electron hqc).const_mul b),
      integral_const_mul, integral_const_mul, ← h]
    --> ⊢ a * ∫ (a : Electron), ‖v a - 1‖ ∂electronMeasure (region e n) + b * (trace G).re ≤ a * L + b * τ
    exact add_le_add (mul_le_mul_of_nonneg_left hvL ha)
      (mul_le_mul_of_nonneg_left ((Complex.re_le_norm _).trans hG.trace_le) hb)
  --> u : Electron → ℂ;  x y : Electron;  hu : Continuous u
  --> huL : ∫ (z : Electron), ‖u z - 1‖ ∂electronMeasure (region e n) ≤ L
  --> ⊢ … ≤ ∫ (z : Electron), ‖u z - 1‖ * (fun z => a * ‖v z - 1‖ + b * q z) z ∂electronMeasure (region e n) + ((fun z => a * ‖v z - 1‖ + b * q z) x + (fun z => a * ‖v z - 1‖ + b * q z) y)
  · have hui := integrable_electron (e := e) (n := n) (hu.fun_sub (continuous_const (y := 1)))
    --> hui : Integrable (fun i => u i - 1) (electronMeasure (region e n))
    refine (hcl u x y hui huL).trans ?_
    --> ⊢ 4 * (lipschitzConst (τ + τ) * ((∫ (z : Electron), ‖u z - 1‖ * ‖v z - 1‖ ∂electronMeasure (region e n)) * (cellVolume e)⁻¹) + clusterConst τ * (trace (envelope (electronMeasure (region e n)) (seaVec e n K) u x y * G)).re) ≤ …
    rw [(hF.traceBound_envelope hρ hui huL x y).isTraceClass.isHS.trace_mul_comm
        hG.isTraceClass.isHS,
      envelope, mul_add G, (hG.isTraceClass.mul_right _).trace_add (hG.isTraceClass.mul_right _),
      mul_add G, (hG.isTraceClass.mul_right _).trace_add (hG.isTraceClass.mul_right _),
      Complex.add_re, htr (by fun_prop)]
    --> ⊢ 4 * (… + clusterConst τ * (∫ (z : Electron), ‖u z - 1‖ * q z ∂electronMeasure (region e n) + (trace (G * ketBra (seaVec e n K x) (seaVec e n K x)) + trace (G * ketBra (seaVec e n K y) (seaVec e n K y))).re)) ≤ …
    simp only [mul_ketBra, trace_ketBra, Complex.add_re, ← hq, mul_add ‖_‖, mul_left_comm ‖_‖]
    --> ⊢ 4 * (… + clusterConst τ * (… + (q x + q y))) ≤ ∫ (z : Electron), a * (‖u z - 1‖ * ‖v z - 1‖) + b * (‖u z - 1‖ * q z) ∂electronMeasure (region e n) + (a * ‖v x - 1‖ + b * q x + (a * ‖v y - 1‖ + b * q y))
    rw [integral_add (integrable_electron (by fun_prop)) (integrable_electron (by fun_prop)),
      integral_const_mul, integral_const_mul]
    --> ⊢ … ≤ a * ∫ (a : Electron), ‖u a - 1‖ * ‖v a - 1‖ ∂electronMeasure (region e n) + b * ∫ (a : Electron), ‖u a - 1‖ * q a ∂electronMeasure (region e n) + …
    have := mul_nonneg ha (add_nonneg (norm_nonneg (v x - 1)) (norm_nonneg (v y - 1)))
    --> this : 0 ≤ a * (‖v x - 1‖ + ‖v y - 1‖)
    simp only [a, b] at this ⊢
    --> this : 0 ≤ 4 * lipschitzConst (τ + τ) * (cellVolume e)⁻¹ * (‖v x - 1‖ + ‖v y - 1‖)
    --> ⊢ … ≤ 4 * lipschitzConst (τ + τ) * (cellVolume e)⁻¹ * … + 4 * clusterConst τ * … + (4 * lipschitzConst (τ + τ) * (cellVolume e)⁻¹ * ‖v x - 1‖ + 4 * clusterConst τ * q x + (4 * lipschitzConst (τ + τ) * (cellVolume e)⁻¹ * ‖v y - 1‖ + 4 * clusterConst τ * q y))
    linarith

end Jellium.Kick

end Jellium.Upper.Kick.TorusMoments

section Jellium.Upper.Kick.TorusState

/-!
# The kicked Fermi sea on the torus

In a density matrix, the Jastrow phase between the electrons that are integrated out cancels. What
remains is a one-body kick, so the density matrices are moments of the Fermi sea. The connected part
is integrable in the separation, uniformly in the size of the torus.

## Main statements

* `IsTorusJastrow.torusInner_kicked`: the two-particle density matrix after the phase.
* `exists_isClustered`: the uniform bound on its connected part. It will keep the Coulomb energy of
  the exchange-correlation hole from escaping to large distances.
* `AreUniform.re_sum_avg`: the pair density after the Fourier multipliers.
-/

open MeasureTheory Filter Topology Jellium.Math
open Matrix (vecCons)
open scoped Shortcuts ComplexConjugate

namespace Jellium.Kick

variable (e : Fin 3 → Space) (n : ℕ) (K : Bool → Finset (Fin 3 → ℤ)) (J : Bool → Bool → Space → ℝ)
  {N M up : ℕ} {L : ℝ}

/-- `J` is a smooth symmetric function of two electrons on the torus. -/
structure IsTorusJastrow : Prop extends IsPairFunction J where
  periodic : ∀ σ τ, IsLatticePeriodic e n (J σ τ)

/-- One- and two-particle density matrices that are continuous, bounded, and invariant under
translations. -/
structure AreUniform (Γ₁ : Bool → Dipole → ℂ) (Γ₂ : Bool → Bool → Dipole → Dipole → ℂ) : Prop where
  continuous₁ : ∀ σ, Continuous (Γ₁ σ)
  continuous₂ : ∀ σ τ, Continuous fun p : Dipole × Dipole => Γ₂ σ τ p.1 p.2
  bounded : ∃ B₁ B₂, (∀ σ d, ‖Γ₁ σ d‖ ≤ B₁) ∧ ∀ σ τ d d', ‖Γ₂ σ τ d d'‖ ≤ B₂
  translate₁ : ∀ σ (d : Dipole) a, Γ₁ σ (a + d.1, a + d.2) = Γ₁ σ d
  translate₂ : ∀ σ τ (d d' : Dipole) a, Γ₂ σ τ (a + d.1, a + d.2) (a + d'.1, a + d'.2) = Γ₂ σ τ d d'

/-- The exchange-correlation hole after the multipliers `W`, if the connected density matrix before
them was `Γ`. -/
noncomputable def smearedHole (W : Bool → Weight Space) (Γ : Bool → Bool → Dipole → Dipole → ℂ)
    (r : Space) : ℝ :=
  cellVolume e * ∑ σ, ∑ τ, (smear (W σ) (W τ) (Γ σ τ) r).re

/-- The sum of `J` over pairs. The diagonal only adds a constant. -/
noncomputable def jastrowPhase (z : Fin N → Electron) : ℝ :=
  (∑ i, ∑ j, J (z i).2 (z j).2 ((z j).1 - (z i).1)) / 2

/-- The wave function `D` times the Jastrow phase. -/
noncomputable def kicked (D : (Fin N → Electron) → ℂ) (z : Fin N → Electron) : ℂ :=
  cis (jastrowPhase J z) * D z

/-- The kick from a dipole of spin `σ`, as a function of an electron. -/
noncomputable def spinKick (σ : Bool) (d : Dipole) (z : Electron) : ℂ := dipoleKick (J σ z.2) d z.1

/-- The one-particle density matrix of the kicked sea. -/
noncomputable def torusGamma₁ (σ : Bool) (d : Dipole) : ℂ :=
  torusMoment e n K (spinKick J σ d) ![(d.1, σ)] ![(d.2, σ)]

/-- The two-particle density matrix of the kicked sea. -/
noncomputable def torusGamma₂ (σ τ : Bool) (d d' : Dipole) : ℂ :=
  cis (J σ τ (d'.1 - d.1) - J σ τ (d'.2 - d.2)) * torusMoment e n K
    (fun z => spinKick J σ d z * spinKick J τ d' z) ![(d.1, σ), (d'.1, τ)] ![(d.2, σ), (d'.2, τ)]

/-- The connected part of the two-particle density matrix on the torus. -/
noncomputable def torusConnected (σ τ : Bool) (d d' : Dipole) : ℂ :=
  torusGamma₂ e n K J σ τ d d' - torusGamma₁ e n K J σ d * torusGamma₁ e n K J τ d'

variable {e n K J} {D : (Fin N → Electron) → ℂ} (σ τ : Bool) (d d' : Dipole)

theorem norm_spinKick (z : Electron) : ‖spinKick J σ d z‖ = 1 := norm_dipoleKick ..

theorem spinKick_translate (a : Space) (z : Electron) :
    spinKick J σ (a + d.1, a + d.2) (a + z.1, z.2) = spinKick J σ d z := by
  simp only [spinKick, dipoleKick, add_sub_add_left_eq_sub]

theorem cis_sum {ι : Type*} (s : Finset ι) (f : ι → ℝ) :
    cis (∑ i ∈ s, f i) = ∏ i ∈ s, cis (f i) := by
  simp only [cis, Complex.ofReal_sum, Finset.sum_mul, Complex.exp_sum]

namespace IsPairFunction

variable (hJ : IsPairFunction J)
include hJ

theorem sub_comm (x y : Space) : J σ τ (x - y) = J σ τ (y - x) := by rw [← hJ.even, neg_sub]

/-- The part of the Jastrow phase that involves the first electron. -/
theorem jastrowPhase_vecCons (r : Space) (z : Fin N → Electron) :
    jastrowPhase J (vecCons (r, σ) z) =
      ∑ j, J σ (z j).2 ((z j).1 - r) + (J σ σ 0 / 2 + jastrowPhase J z) := by
  simp only [jastrowPhase, Fin.sum_univ_succ, Matrix.cons_val_zero, Matrix.cons_val_succ, sub_self,
    Finset.sum_add_distrib, hJ.symm (z _).2 σ, hJ.sub_comm _ _ r (z _).1]
  --> ⊢ (J σ σ 0 + ∑ x, J σ (z x).2 ((z x).1 - r) + (∑ x, J σ (z x).2 ((z x).1 - r) + ∑ x, ∑ x_1, J (z x).2 (z x_1).2 ((z x_1).1 - (z x).1))) / 2 = ∑ x, J σ (z x).2 ((z x).1 - r) + (J σ σ 0 / 2 + (∑ x, ∑ x_1, J (z x).2 (z x_1).2 ((z x_1).1 - (z x).1)) / 2)
  ring

/-- A symmetric phase preserves antisymmetry. -/
theorem isFermionic_kicked (hD : IsFermionic up D) : IsFermionic up (kicked J D) where
  smooth σ := by
    --> ⊢ ContDiff ℝ ↑⊤ fun x => kicked J D (withSpin σ x)
    have h : ContDiff ℝ (⊤ : ℕ∞) fun x => jastrowPhase J (withSpin σ x) :=
      .div_const (.sum fun i _ => .sum fun j _ =>
        (hJ.smooth (σ i) (σ j)).comp
          ((contDiff_apply ℝ (fun _ => Space) j).sub (contDiff_apply ℝ (fun _ => Space) i))) 2
    exact ((Complex.ofRealCLM.contDiff.comp h).mul contDiff_const).cexp.mul (hD.smooth σ)
  antisymm π z := by
    --> ⊢ kicked J D (z ∘ ⇑π) = ↑↑(Equiv.Perm.sign π) * kicked J D z
    have h : jastrowPhase J (z ∘ π) = jastrowPhase J z :=
      congrArg (· / 2) (Fintype.sum_equiv π _ _ fun _ => Fintype.sum_equiv π _ _ fun _ => rfl)
    rw [kicked, h, hD.antisymm, mul_left_comm, kicked]
  spin z hz := mul_eq_zero_of_right _ (hD.spin z hz)

theorem continuous_spinKick : Continuous fun p : Dipole × Electron => spinKick J σ p.1 p.2 := by
  have h : Continuous fun p : Bool × Space => J σ p.1 p.2 :=
    continuous_prod_of_discrete_left.2 fun τ => (hJ.smooth σ τ).continuous
  exact continuous_cis.comp
    ((h.comp₂ continuous_snd.snd (continuous_snd.fst.sub continuous_fst.fst)).sub
      (h.comp₂ continuous_snd.snd (continuous_snd.fst.sub continuous_fst.snd)))

end IsPairFunction

namespace IsTorusJastrow

variable (hJ : IsTorusJastrow e n J) (hK : IsFilling e n K)
include hJ

/-- A periodic phase preserves periodicity. -/
theorem periodic_kicked (hD : ∀ σ, IsMultiPeriodic e n fun x => D (withSpin σ x))
    (σ : Fin N → Bool) :
    IsMultiPeriodic e n fun x => kicked J D (withSpin σ x) := fun m x => by
  --> ⊢ (fun x => kicked J D (withSpin σ x)) (x + fun i => (latticeVector e ↑n) (m i)) = (fun x => kicked J D (withSpin σ x)) x
  simp only [kicked, hD σ m]
  --> ⊢ cis (jastrowPhase J (withSpin σ …)) * D (withSpin σ x) = cis (jastrowPhase J (withSpin σ x)) * D (withSpin σ x)
  simp only [jastrowPhase, withSpin, Pi.add_apply, add_sub_add_comm, ← map_sub, hJ.periodic _ _ _]

theorem isTorusField : IsTorusField e n (spinKick J σ d) :=
  ⟨(hJ.continuous_spinKick σ).comp (.prodMk_right d), fun s m r => by
    --> ⊢ spinKick J σ d (r + (latticeVector e ↑n) m, s) = spinKick J σ d (r, s)
    simp only [spinKick, dipoleKick, add_sub_right_comm, hJ.periodic _ _ m]⟩

theorem isTorusField_mul : IsTorusField e n fun z => spinKick J σ d z * spinKick J τ d' z :=
  (hJ.isTorusField σ d).mul (hJ.isTorusField τ d')

include hK

/-- Integrating out all but two electrons gives `torusGamma₂`. -/
theorem torusInner_kicked (q : Fin (M + 2) ≃ Σ s, K s) :
    (M + 2) * (M + 1) *
        torusInner e n (fun z => kicked J (seaState e n q) (vecCons (d.1, σ) (vecCons (d'.1, τ) z)))
          (fun z => kicked J (seaState e n q) (vecCons (d.2, σ) (vecCons (d'.2, τ) z))) =
      torusGamma₂ e n K J σ τ d d' := by
  let j (a b : Electron) := J a.2 b.2 (b.1 - a.1)
  have h := ManyBody.densityMatrix_kicked (μ := electronMeasure (region e n)) (add_comm M 2)
    (φ := seaOrbital e n q) (J := j) (fun _ _ => integrable_electron (by fun_prop))
    (fun a => measurable_from_prod_countable_left fun s =>
      (hJ.smooth a.2 s).continuous.measurable.comp (measurable_sub_const _))
    (fun a b => by simp only [j, hJ.symm a.2, hJ.sub_comm _ _ a.1])
    ![(d.1, σ), (d'.1, τ)] ![(d.2, σ), (d'.2, τ)]
  -- It remains to identify the kick, the phase and the normalisation.
  have kick : ManyBody.kickFrom j ![(d.1, σ), (d'.1, τ)] ![(d.2, σ), (d'.2, τ)] =
      fun z => spinKick J σ d z * spinKick J τ d' z :=
    funext fun z => (congrArg cis (Fin.sum_univ_two _)).trans (cis_add ..)
  have phase (x y) : ManyBody.pairSum j ![(x, σ), (y, τ)] =
      J σ τ (y - x) + (J σ σ 0 + J τ τ 0) / 2 := by
    simp [ManyBody.pairSum, j, hJ.symm τ σ, hJ.sub_comm _ _ x y]
    --> ⊢ (J σ σ 0 + J σ τ (y - x) + (J σ τ (y - x) + J τ τ 0)) / 2 = J σ τ (y - x) + (J σ σ 0 + J τ τ 0) / 2
    ring
  have hM : (M + 2) * (M + 1) * (M.factorial / (M + 2).factorial : ℂ) = 1 := by
    rw [← mul_div_assoc, div_eq_one_iff_eq (Nat.cast_ne_zero.2 (Nat.factorial_ne_zero _)),
      mul_assoc]
    --> ⊢ (↑M + 2) * ((↑M + 1) * ↑M.factorial) = ↑(M + 2).factorial
    norm_cast
  rw [kick, phase, phase, add_sub_add_right_eq_sub, ManyBody.minor,
    ← hK.torusMoment_eq q (hJ.isTorusField_mul σ τ d d').continuous, mul_left_comm] at h
  simp only [ManyBody.densityMatrix, Matrix.cons_vecAppend, Matrix.empty_vecAppend, map_mul,
    mul_mul_mul_comm _ (slater ..)] at h
  simp only [torusInner, kicked, map_mul, mul_mul_mul_comm _ (seaState ..), seaState_mul_conj,
    ← mul_div_assoc (cis _ * _), integral_div]
  refine (congrArg (_ * · / _) h |>.trans ?_) |> (mul_div_assoc ..).symm.trans
  --> ⊢ (↑M + 2) * (↑M + 1) * (↑M.factorial * (Complex.exp (↑(J σ τ (d'.1 - d.1) - J σ τ (d'.2 - d.2)) * Complex.I) * torusMoment e n K (fun z => spinKick J σ d z * spinKick J τ d' z) ![(d.1, σ), (d'.1, τ)] ![(d.2, σ), (d'.2, τ)])) / ↑(M + 2).factorial = torusGamma₂ e n K J σ τ d d'
  rw [torusGamma₂, cis, mul_div_assoc, mul_div_right_comm, ← mul_assoc, hM, one_mul]

theorem torusGamma₁_translate (a : Space) :
    torusGamma₁ e n K J σ (a + d.1, a + d.2) = torusGamma₁ e n K J σ d := by
  have h := hK.torusMoment_translate (hJ.isTorusField σ (a + d.1, a + d.2)) a ![(d.1, σ)]
    ![(d.2, σ)]
  --> h : torusMoment e n K (spinKick J σ (a + d.1, a + d.2)) ((fun z => (a + z.1, z.2)) ∘ ![(d.1, σ)]) ((fun z => (a + z.1, z.2)) ∘ ![(d.2, σ)]) = torusMoment e n K (fun z => spinKick J σ (a + d.1, a + d.2) (a + z.1, z.2)) ![(d.1, σ)] ![(d.2, σ)]
  simp only [spinKick_translate, ← FinVec.map_eq] at h
  --> h : torusMoment e n K (spinKick J σ (a + d.1, a + d.2)) (FinVec.map (fun z => (a + z.1, z.2)) ![(d.1, σ)]) (FinVec.map (fun z => (a + z.1, z.2)) ![(d.2, σ)]) = torusMoment e n K (fun z => spinKick J σ d z) ![(d.1, σ)] ![(d.2, σ)]
  exact h

theorem torusGamma₂_translate (a : Space) :
    torusGamma₂ e n K J σ τ (a + d.1, a + d.2) (a + d'.1, a + d'.2) =
      torusGamma₂ e n K J σ τ d d' := by
  have h := hK.torusMoment_translate
    (hJ.isTorusField_mul σ τ (a + d.1, a + d.2) (a + d'.1, a + d'.2)) a ![(d.1, σ), (d'.1, τ)]
    ![(d.2, σ), (d'.2, τ)]
  --> h : torusMoment e n K (fun z => spinKick J σ (a + d.1, a + d.2) z * spinKick J τ (a + d'.1, a + d'.2) z) ((fun z => (a + z.1, z.2)) ∘ ![(d.1, σ), (d'.1, τ)]) ((fun z => (a + z.1, z.2)) ∘ ![(d.2, σ), (d'.2, τ)]) = torusMoment e n K (fun z => spinKick J σ (a + d.1, a + d.2) (a + z.1, z.2) * spinKick J τ (a + d'.1, a + d'.2) (a + z.1, z.2)) ![(d.1, σ), (d'.1, τ)] ![(d.2, σ), (d'.2, τ)]
  simp only [spinKick_translate, ← FinVec.map_eq] at h
  --> h : torusMoment e n K … (FinVec.map (fun z => (a + z.1, z.2)) ![(d.1, σ), (d'.1, τ)]) (FinVec.map (fun z => (a + z.1, z.2)) ![(d.2, σ), (d'.2, τ)]) = torusMoment e n K (fun z => spinKick J σ d z * spinKick J τ d' z) ![(d.1, σ), (d'.1, τ)] ![(d.2, σ), (d'.2, τ)]
  simp only [torusGamma₂, add_sub_add_left_eq_sub]
  --> ⊢ cis (J σ τ (d'.1 - d.1) - J σ τ (d'.2 - d.2)) * torusMoment e n K (fun z => spinKick J σ (a + d.1, a + d.2) z * spinKick J τ (a + d'.1, a + d'.2) z) ![(a + d.1, σ), (a + d'.1, τ)] ![(a + d.2, σ), (a + d'.2, τ)] = cis (J σ τ (d'.1 - d.1) - J σ τ (d'.2 - d.2)) * torusMoment e n K (fun z => spinKick J σ d z * spinKick J τ d' z) ![(d.1, σ), (d'.1, τ)] ![(d.2, σ), (d'.2, τ)]
  exact congrArg _ h

theorem continuous_torusGamma₁ : Continuous (torusGamma₁ e n K J σ) :=
  hK.continuous_torusMoment (hJ.continuous_spinKick σ) (by fun_prop) (by fun_prop)

theorem continuous_torusGamma₂ :
    Continuous fun p : Dipole × Dipole => torusGamma₂ e n K J σ τ p.1 p.2 := by
  have := (hJ.smooth σ τ).continuous
  --> this : Continuous (J σ τ)
  refine .fun_mul (by fun_prop) (hK.continuous_torusMoment ?_ (by fun_prop) (by fun_prop))
  --> ⊢ Continuous fun p => spinKick J σ p.1.1 p.2 * spinKick J τ p.1.2 p.2
  exact ((hJ.continuous_spinKick σ).comp₂ continuous_fst.fst continuous_snd).mul
    ((hJ.continuous_spinKick τ).comp₂ continuous_fst.snd continuous_snd)

section Bounds

variable (hL : ∀ σ τ, ∫ r in region e n, |J σ τ r| ≤ L)
include hL

/-- The kick of a dipole has a bounded integral, however far apart its ends are. -/
theorem integral_cis_sub_one_le (a b : Space) :
    ∫ r in region e n, ‖cis (J σ τ (a - r) - J σ τ (b - r)) - 1‖ ≤ L + L := by
  have := (hJ.smooth σ τ).continuous
  --> this : Continuous (J σ τ)
  have hi (a) : IntegrableOn (fun r => |J σ τ (a - r)|) (region e n) :=
    integrableOn_region (by fun_prop)
  have h (a) := (IsLatticePeriodic.setIntegral_comp_sub (g := (|J σ τ ·|)) hK.volume_pos
    (fun m r => congrArg _ (hJ.periodic σ τ m r)) this.abs hK.size_pos a).trans_le (hL σ τ)
  --> h : ∀ (a : Space), ∫ (y : Space) in region e n, |J σ τ (a - y)| ≤ L
  exact (integral_mono_of_nonneg (.of_forall fun _ => norm_nonneg _) ((hi a).add (hi b))
    (.of_forall fun _ => (norm_cis_sub_one_le _).trans (abs_sub _ _))).trans
    ((integral_add (hi a) (hi b)).trans_le (add_le_add (h a) (h b)))

/-- The `L¹` norm of `J` controls that of a kick. -/
theorem integral_spinKick_le :
    ∫ z, ‖spinKick J σ d z - 1‖ ∂electronMeasure (region e n) ≤ 4 * L := by
  have h (τ) := hJ.integral_cis_sub_one_le σ τ hK hL d.1 d.2
  --> h : ∀ (τ : Bool), ∫ (r : Space) in region e n, ‖cis (J σ τ (d.1 - r) - J σ τ (d.2 - r)) - 1‖ ≤ L + L
  simp only [hJ.sub_comm σ _ d.1, hJ.sub_comm σ _ d.2] at h
  --> h : ∀ (τ : Bool), ∫ (r : Space) in region e n, ‖cis (J σ τ (r - d.1) - J σ τ (r - d.2)) - 1‖ ≤ L + L
  rw [integral_electronMeasure (isCompact_region e n)
    ((hJ.isTorusField σ d).continuous.fun_sub continuous_const).norm, Fintype.sum_bool]
  --> ⊢ (∫ (r : Space) in region e n, ‖spinKick J σ d (r, true) - 1‖) + ∫ (r : Space) in region e n, ‖spinKick J σ d (r, false) - 1‖ ≤ 4 * L
  exact (add_le_add (h true) (h false)).trans_eq (by ring)

/-- If we move a dipole over the whole torus, the total overlap of its kick with a fixed function
`w` is at most `2 L ∫ w`. -/
theorem integral_integral_spinKick_le {w : Electron → ℝ} (hw : Continuous w) (hw₀ : ∀ z, 0 ≤ w z) :
    let f (r) := ∫ z, ‖spinKick J σ (r - d.1, r - d.2) z - 1‖ * w z ∂electronMeasure (region e n)
    IntegrableOn f (region e n) ∧
    ∫ r in region e n, f r ≤ (L + L) * ∫ z, w z ∂electronMeasure (region e n) := by
  have hc : Continuous fun p : Space × Electron => spinKick J σ (p.1 - d.1, p.1 - d.2) p.2 :=
    (hJ.continuous_spinKick σ).comp₂ (by fun_prop) continuous_snd
  have hi := ((integrable_electron (e := e) (n := n) hw).comp_snd
    (volume.restrict (region e n))).bdd_mul
    (hc.fun_sub continuous_const).norm.aestronglyMeasurable (.of_forall fun _ =>
      (norm_norm _).trans_le (norm_sub_le_of_le (norm_spinKick ..).le norm_one.le))
  --> hi : Integrable (fun x => ‖spinKick J σ (x.1 - d.1, x.1 - d.2) x.2 - 1‖ * w x.2) ((volume.restrict (region e n)).prod (electronMeasure (region e n)))
  refine ⟨hi.integral_prod_left,
    ((integral_prod _ hi).symm.trans (integral_prod_symm _ hi)).trans_le ?_⟩
  --> ⊢ ∫ (y : Electron), ∫ (x : Space) in region e n, ‖spinKick J σ ((x, y).1 - d.1, (x, y).1 - d.2) (x, y).2 - 1‖ * w (x, y).2 ∂electronMeasure (region e n) ≤ …
  rw [← integral_const_mul]
  --> ⊢ … ≤ ∫ (a : Electron), (L + L) * w a ∂electronMeasure (region e n)
  refine integral_mono hi.integral_prod_right ((integrable_electron hw).const_mul _) fun z => ?_
  --> z : Electron
  --> ⊢ ∫ (x : Space) in region e n, ‖spinKick J σ ((x, z).1 - d.1, (x, z).1 - d.2) (x, z).2 - 1‖ * w (x, z).2 ≤ (L + L) * w z
  simp only [integral_mul_const, spinKick, dipoleKick, sub_sub_eq_add_sub]
  --> ⊢ (∫ (a : Space) in region e n, ‖cis (J σ z.2 (z.1 + d.1 - a) - J σ z.2 (z.1 + d.2 - a)) - 1‖) * w z ≤ (L + L) * w z
  exact mul_le_mul_of_nonneg_right (hJ.integral_cis_sub_one_le σ _ hK hL _ _) (hw₀ z)

end Bounds

end IsTorusJastrow

/-! ### Bounds that are uniform in the torus -/

/-- The density matrices are bounded, uniformly in the size of the torus. -/
theorem exists_norm_torusGamma_le (e : Fin 3 → Space) (L : ℝ) : ∃ B₁ B₂, ∀ n K J,
    IsFilling e n K → IsTorusJastrow e n J → (∀ σ τ, ∫ r in region e n, |J σ τ r| ≤ L) →
    (∀ σ d, ‖torusGamma₁ e n K J σ d‖ ≤ B₁) ∧ ∀ σ τ d d', ‖torusGamma₂ e n K J σ τ d d'‖ ≤ B₂ := by
  let B (k : ℕ) (L) := 2 ^ k * detBound (L * (cellVolume e)⁻¹ + k * (cellVolume e)⁻¹)
  refine ⟨B 1 (4 * L), B 2 (4 * L + 4 * L), fun n K J hK hJ hL => ?_⟩
  --> n : ℕ;  K : Bool → Finset (Fin 3 → ℤ);  J : Bool → Bool → Space → ℝ;  hK : IsFilling e n K
  --> hJ : IsTorusJastrow e n J;  hL : ∀ (σ τ : Bool), ∫ (r : Space) in region e n, |J σ τ r| ≤ L
  --> ⊢ (∀ (σ : Bool) (d : Dipole), ‖torusGamma₁ e n K J σ d‖ ≤ B 1 (4 * L)) ∧ ∀ (σ τ : Bool) (d d' : Dipole), ‖torusGamma₂ e n K J σ τ d d'‖ ≤ B 2 (4 * L + 4 * L)
  have hi {u : Electron → ℂ} (hu : IsTorusField e n u) :=
    integrable_electron (e := e) (n := n) (hu.continuous.fun_sub (continuous_const (y := 1)))
  --> hi : ∀ {u : Electron → ℂ}, IsTorusField e n u → Integrable (fun i => u i - 1) (electronMeasure (region e n))
  have hle (σ d) := hJ.integral_spinKick_le σ d hK hL
  --> hle : ∀ (σ : Bool) (d : Dipole), ∫ (z : Electron), ‖spinKick J σ d z - 1‖ ∂electronMeasure (region e n) ≤ 4 * L
  refine ⟨fun σ d => hK.isFrame.norm_frameMoment_le (inv_pos.2 hK.volume_pos).le
    (hi (hJ.isTorusField σ d)) (hle σ d) _ _, fun σ τ d d' => ?_⟩
  --> σ τ : Bool;  d d' : Dipole
  rw [torusGamma₂, norm_mul, norm_cis, one_mul]
  --> ⊢ ‖torusMoment e n K (fun z => spinKick J σ d z * spinKick J τ d' z) ![(d.1, σ), (d'.1, τ)] ![(d.2, σ), (d'.2, τ)]‖ ≤ B 2 (4 * L + 4 * L)
  have i₁ := (hi (hJ.isTorusField σ d)).norm
  --> i₁ : Integrable (fun a => ‖spinKick J σ d a - 1‖) (electronMeasure (region e n))
  have i₂ := (hi (hJ.isTorusField τ d')).norm
  --> i₂ : Integrable (fun a => ‖spinKick J τ d' a - 1‖) (electronMeasure (region e n))
  have i₃ := hi (hJ.isTorusField_mul σ τ d d')
  --> i₃ : Integrable (fun i => spinKick J σ d i * spinKick J τ d' i - 1) (electronMeasure (region e n))
  exact hK.isFrame.norm_frameMoment_le (inv_pos.2 hK.volume_pos).le i₃
    ((integral_mono i₃.norm (i₁.add i₂) fun _ => norm_dipoleKick_mul_sub_one_le ..).trans
      ((integral_add i₁ i₂).trans_le (add_le_add (hle σ d) (hle τ d')))) _ _

/-- **The connected density matrix is integrable**, uniformly in the torus and in the dipoles. -/
theorem exists_isClustered (he : 0 < cellVolume e) (L : ℝ) :
    ∃ C, ∀ n K J, IsFilling e n K →
      IsTorusJastrow e n J → (∀ σ τ, ∫ r in region e n, |J σ τ r| ≤ L) →
      ∀ σ τ, IsClustered (volume.restrict (region e n)) C (torusConnected e n K J σ τ) := by
  obtain ⟨B₁, B₂, hB⟩ := exists_norm_torusGamma_le e L
  --> B₁ B₂ : ℝ
  --> hB : ∀ (n : ℕ) (K : Bool → Finset (Fin 3 → ℤ)) (J : Bool → Bool → Space → ℝ), IsFilling e n K → IsTorusJastrow e n J → (∀ (σ τ : Bool), ∫ (r : Space) in region e n, |J σ τ r| ≤ L) → (∀ (σ : Bool) (d : Dipole), ‖torusGamma₁ e n K J σ d‖ ≤ B₁) ∧ ∀ (σ τ : Bool) (d d' : Dipole), ‖torusGamma₂ e n K J σ τ d d'‖ ≤ B₂
  obtain ⟨C, hC⟩ := exists_shadow he (L := 4 * L)
  --> C : ℝ
  refine ⟨max (B₂ + B₁ * B₁) ((L + L) * B₂ + ((L + L) * C + (C + C))), fun n K J hK hJ hL σ τ => ?_⟩
  --> n : ℕ;  K : Bool → Finset (Fin 3 → ℤ);  J : Bool → Bool → Space → ℝ;  hK : IsFilling e n K
  --> hJ : IsTorusJastrow e n J;  hL : ∀ (σ τ : Bool), ∫ (r : Space) in region e n, |J σ τ r| ≤ L
  --> σ τ : Bool
  --> ⊢ IsClustered (volume.restrict (region e n)) (max (B₂ + B₁ * B₁) ((L + L) * B₂ + ((L + L) * C + (C + C)))) (torusConnected e n K J σ τ)
  obtain ⟨h₁, h₂⟩ := hB n K J hK hJ hL
  --> h₁ : ∀ (σ : Bool) (d : Dipole), ‖torusGamma₁ e n K J σ d‖ ≤ B₁
  --> h₂ : ∀ (σ τ : Bool) (d d' : Dipole), ‖torusGamma₂ e n K J σ τ d d'‖ ≤ B₂
  have hc : Continuous fun p : Dipole × Dipole => torusConnected e n K J σ τ p.1 p.2 :=
    (hJ.continuous_torusGamma₂ σ τ hK).fun_sub
      ((hJ.continuous_torusGamma₁ σ hK).fst'.fun_mul (hJ.continuous_torusGamma₁ τ hK).snd')
  refine ⟨hc.measurable, fun d d' =>
      le_max_of_le_left (norm_sub_le_of_le (h₂ σ τ d d') (norm_mul_le_of_le (h₁ σ d) (h₁ τ d'))),
    fun d d' => ⟨integrableOn_region (by fun_prop), le_max_of_le_right ?_⟩⟩
  -- The second dipole casts a shadow of bounded integral.
  --> d d' : Dipole
  --> ⊢ ∫ (r : Space) in region e n, ‖torusConnected e n K J σ τ (r - d.1, r - d.2) d'‖ ∂volume ≤ (L + L) * B₂ + ((L + L) * C + (C + C))
  obtain ⟨w, ⟨hw, hwp⟩, hw₀, hwC, hcl⟩ := hC n K hK _ (d'.1, τ) (d'.2, τ) (hJ.isTorusField τ d')
    (fun _ => (norm_spinKick ..).le) (hJ.integral_spinKick_le τ d' hK hL)
  --> w : Electron → ℝ;  hw : Continuous w
  --> hwp : ∀ (s : Bool) (m : Fin 3 → ℤ) (r : Space), w (r + (latticeVector e ↑n) m, s) = w (r, s)
  --> hw₀ : ∀ (z : Electron), 0 ≤ w z;  hwC : ∫ (z : Electron), w z ∂electronMeasure (region e n) ≤ C
  --> hcl : ∀ (u : Electron → ℂ) (x y : Electron), Continuous u → ∫ (z : Electron), ‖u z - 1‖ ∂electronMeasure (region e n) ≤ 4 * L → ‖torusMoment e n K (fun z => u z * spinKick J τ d' z) ![x, (d'.1, τ)] ![y, (d'.2, τ)] - torusMoment e n K u ![x] ![y] * torusMoment e n K (spinKick J τ d') ![(d'.1, τ)] ![(d'.2, τ)]‖ ≤ ∫ (z : Electron), ‖u z - 1‖ * w z ∂electronMeasure (region e n) + (w x + w y)
  have hL₀ : 0 ≤ L := (integral_nonneg fun _ => abs_nonneg _).trans (hL σ τ)
  let P (f : Space → ℝ) (c : ℝ) := IntegrableOn f (region e n) ∧ ∫ r in region e n, f r ≤ c
  have add {f g a b} (hf : P f a) (hg : P g b) : P (fun r => f r + g r) (a + b) :=
    ⟨hf.1.add hg.1, (integral_add hf.1 hg.1).trans_le (add_le_add hf.2 hg.2)⟩
  -- The first is linked to it by their pair phase, and where its kick or ends meet that shadow.
  have hphase : P (fun r => ‖cis (J σ τ (d'.1 - (r - d.1)) - J σ τ (d'.2 - (r - d.2))) - 1‖ * B₂)
      ((L + L) * B₂) := by
    have := (hJ.smooth σ τ).continuous
    --> this : Continuous (J σ τ)
    refine ⟨integrableOn_region (by fun_prop), ?_⟩
    --> ⊢ ∫ (r : Space) in region e n, … r ≤ (L + L) * B₂
    simp only [sub_sub_eq_add_sub, integral_mul_const]
    --> ⊢ (∫ (a : Space) in region e n, ‖cis (J σ τ (d'.1 + d.1 - a) - J σ τ (d'.2 + d.2 - a)) - 1‖) * B₂ ≤ (L + L) * B₂
    exact mul_le_mul_of_nonneg_right (hJ.integral_cis_sub_one_le σ τ hK hL _ _)
      ((norm_nonneg _).trans (h₂ σ τ d d))
  have hend (a) : P (fun r => w (r - a, σ)) C := by
    refine ⟨integrableOn_region (by fun_prop), hwC.trans' ?_⟩
    --> ⊢ ∫ (r : Space) in region e n, (fun r => w (r - a, σ)) r ≤ ∫ (z : Electron), w z ∂electronMeasure (region e n)
    rw [← hK.integral_comp_add ⟨hw, hwp⟩ (-a),
      integral_electronMeasure (isCompact_region e n) (by fun_prop)]
    --> ⊢ … ≤ ∑ s, ∫ (r : Space) in region e n, w (-a + (r, s).1, (r, s).2)
    simp only [neg_add_eq_sub]
    --> ⊢ ∫ (r : Space) in region e n, w (r - a, σ) ≤ ∑ x, ∫ (r : Space) in region e n, w (r - a, x)
    exact Finset.single_le_sum (f := fun s => ∫ r in region e n, w (r - a, s))
      (fun _ _ => integral_nonneg fun _ => hw₀ _) (Finset.mem_univ σ)
  obtain ⟨hi, hle⟩ := add hphase (add ((hJ.integral_integral_spinKick_le σ d hK hL hw hw₀).imp_right
    (·.trans (mul_le_mul_of_nonneg_left hwC (add_nonneg hL₀ hL₀)))) (add (hend d.1) (hend d.2)))
  --> hi : IntegrableOn (fun r => ‖cis (J σ τ (d'.1 - (r - d.1)) - J σ τ (d'.2 - (r - d.2))) - 1‖ * B₂ + (∫ (z : Electron), ‖spinKick J σ (r - d.1, r - d.2) z - 1‖ * w z ∂electronMeasure (region e n) + (w (r - d.1, σ) + w (r - d.2, σ)))) (region e n) volume
  --> hle : ∫ (r : Space) in region e n, (fun r => ‖cis (J σ τ (d'.1 - (r - d.1)) - J σ τ (d'.2 - (r - d.2))) - 1‖ * B₂ + (∫ (z : Electron), ‖spinKick J σ (r - d.1, r - d.2) z - 1‖ * w z ∂electronMeasure (region e n) + (w (r - d.1, σ) + w (r - d.2, σ)))) r ≤ (L + L) * B₂ + ((L + L) * C + (C + C))
  refine (integral_mono_of_nonneg (.of_forall fun _ => norm_nonneg _) hi
    (.of_forall fun r => ?_)).trans hle
  --> r : Space
  --> ⊢ (fun x => ‖torusConnected e n K J σ τ (x - d.1, x - d.2) d'‖) r ≤ (fun r => ‖cis (J σ τ (d'.1 - (r - d.1)) - J σ τ (d'.2 - (r - d.2))) - 1‖ * B₂ + (∫ (z : Electron), ‖spinKick J σ (r - d.1, r - d.2) z - 1‖ * w z ∂electronMeasure (region e n) + (w (r - d.1, σ) + w (r - d.2, σ)))) r
  specialize h₂ σ τ (r - d.1, r - d.2) d'
  --> h₂ : ‖torusGamma₂ e n K J σ τ (r - d.1, r - d.2) d'‖ ≤ B₂
  rw [torusGamma₂, norm_mul, norm_cis, one_mul] at h₂
  --> h₂ : ‖torusMoment e n K (fun z => spinKick J σ (r - d.1, r - d.2) z * spinKick J τ d' z) ![((r - d.1, r - d.2).1, σ), (d'.1, τ)] ![((r - d.1, r - d.2).2, σ), (d'.2, τ)]‖ ≤ B₂
  refine (norm_add_le_of_le (norm_mul_le_of_le le_rfl h₂)
    (hcl _ _ _ (hJ.isTorusField σ _).continuous (hJ.integral_spinKick_le σ _ hK hL))).trans_eq'
    (congrArg norm ?_)
  simp only [torusConnected, torusGamma₁, torusGamma₂, sub_one_mul, sub_add_sub_cancel]

/-! ### The pair density after the multipliers -/

/-- The kicked sea is homogeneous. -/
theorem IsTorusJastrow.areUniform (hJ : IsTorusJastrow e n J) (hK : IsFilling e n K) :
    AreUniform (torusGamma₁ e n K J) (torusGamma₂ e n K J) := by
  obtain ⟨L, hL⟩ := Finite.exists_le fun p : Bool × Bool => ∫ r in region e n, |J p.1 p.2 r|
  --> L : ℝ;  hL : ∀ (i : Bool × Bool), ∫ (r : Space) in region e n, |J i.1 i.2 r| ≤ L
  obtain ⟨B₁, B₂, hB⟩ := exists_norm_torusGamma_le e L
  --> B₁ B₂ : ℝ
  --> hB : ∀ (n : ℕ) (K : Bool → Finset (Fin 3 → ℤ)) (J : Bool → Bool → Space → ℝ), IsFilling e n K → IsTorusJastrow e n J → (∀ (σ τ : Bool), ∫ (r : Space) in region e n, |J σ τ r| ≤ L) → (∀ (σ : Bool) (d : Dipole), ‖torusGamma₁ e n K J σ d‖ ≤ B₁) ∧ ∀ (σ τ : Bool) (d d' : Dipole), ‖torusGamma₂ e n K J σ τ d d'‖ ≤ B₂
  exact ⟨(hJ.continuous_torusGamma₁ · hK), (hJ.continuous_torusGamma₂ · · hK),
    ⟨B₁, B₂, hB n K J hK hJ fun σ τ => hL (σ, τ)⟩, (hJ.torusGamma₁_translate · · hK),
    (hJ.torusGamma₂_translate · · · · hK)⟩

/-- The phase does not change the density. -/
theorem IsFilling.sum_torusGamma₁ (hK : IsFilling e n K) :
    ∑ σ, torusGamma₁ e n K J σ (0, 0) = (cellVolume e)⁻¹ := by
  refine (Finset.sum_congr rfl fun σ _ => ?_).trans hK.sum_seaDensityMatrix_zero
  --> σ : Bool;  x✝ : σ ∈ Finset.univ  ⊢ torusGamma₁ e n K J σ (0, 0) = seaDensityMatrix e n (K σ) 0
  rw [torusGamma₁, show spinKick J σ (0, 0) = fun _ => 1 by ext; /-> x✝ : Electron  ⊢ spinKick J σ (0, 0) x✝ = 1 -/ simp [spinKick, dipoleKick],
    hK.torusMoment_one, Matrix.det_fin_one, Matrix.of_apply, inner_seaVec hK.volume_pos,
    ite_eq_left rfl, sub_self]
  --> ⊢ seaDensityMatrix e n (K (![((0, 0).1, σ)] 0).2) 0 = seaDensityMatrix e n (K σ) 0
  rfl

theorem IsFilling.isPeriodicState (hK : IsFilling e n K) (q : Fin (M + 2) ≃ Σ s, K s) :
    ∃ h, IsPeriodicState e n (K true).card (seaState e n q) h :=
  ⟨_, isPeriodicState_seaState hK.volume_pos hK.size_pos q
    (by simpa [← hK.card] using Fintype.card_congr q)⟩

variable {W : Bool → Weight Space} (hW : ∀ σ, (W σ).IsUnitary) {Γ₁ : Bool → Dipole → ℂ}
  {Γ₂ : Bool → Bool → Dipole → Dipole → ℂ}
include hW

/-- The multiplier does not change the density, so the disconnected part is a constant. -/
theorem AreUniform.avg_eq (h : AreUniform Γ₁ Γ₂) (x y : Space) :
    ((W σ).pair.avg fun p => (W τ).pair.avg fun q => Γ₂ σ τ (x - p.1, x - p.2) (y - q.1, y - q.2)) =
      Γ₁ σ (0, 0) * Γ₁ τ (0, 0) +
        smear (W σ) (W τ) (fun d d' => Γ₂ σ τ d d' - Γ₁ σ d * Γ₁ τ d') (x - y) := by
  obtain ⟨B₁, B₂, h₁, h₂⟩ := h.bounded
  --> B₁ B₂ : ℝ;  h₁ : ∀ (σ : Bool) (d : Dipole), ‖Γ₁ σ d‖ ≤ B₁
  --> h₂ : ∀ (σ τ : Bool) (d d' : Dipole), ‖Γ₂ σ τ d d'‖ ≤ B₂
  have hc₁ := h.continuous₁
  --> hc₁ : ∀ (σ : Bool), Continuous (Γ₁ σ)
  have hc₂ := h.continuous₂ σ τ
  -- A homogeneous one-body matrix depends only on the difference of its ends, so unitarity keeps
  -- its diagonal.
  --> hc₂ : Continuous fun p => Γ₂ σ τ p.1 p.2
  have hρ (σ r) : (W σ).pair.avg (fun p => Γ₁ σ (r - p.1, r - p.2)) = Γ₁ σ (0, 0) := by
    refine (Weight.avg_congr _ fun p => ?_).trans
      ((hW σ).avg_pair ((hc₁ σ).comp' (.prodMk_right 0)) fun _ => h₁ _ _)
    --> p : Space × Space  ⊢ Γ₁ σ (r - p.1, r - p.2) = Γ₁ σ (0, p.1 - p.2)
    rw [← h.translate₁ σ (0, _) (r - p.1), add_zero, sub_add_sub_cancel]
  have hm : Measurable fun s : Dipole × Dipole =>
      Γ₂ σ τ (x - y - s.1.1, x - y - s.1.2) (-s.2.1, -s.2.2) :=
    Continuous.measurable (by fun_prop)
  rw [← hρ σ (x - y), ← hρ τ 0, ← Weight.avg_prod_mul]
  --> ⊢ … = (((W σ).pair.prod (W τ).pair).avg fun p => Γ₁ σ (x - y - p.1.1, x - y - p.1.2) * Γ₁ τ (0 - p.2.1, 0 - p.2.2)) + …
  simp only [smear, zero_sub]
  --> ⊢ … = (((W σ).pair.prod (W τ).pair).avg fun p => Γ₁ σ (x - y - p.1.1, x - y - p.1.2) * Γ₁ τ (-p.2.1, -p.2.2)) + ((W σ).pair.prod (W τ).pair).avg fun s => Γ₂ σ τ (x - y - s.1.1, x - y - s.1.2) (-s.2.1, -s.2.2) - Γ₁ σ (x - y - s.1.1, x - y - s.1.2) * Γ₁ τ (-s.2.1, -s.2.2)
  rw [Weight.avg_sub _ hm (fun _ => h₂ ..) (Continuous.measurable (by fun_prop))
      fun _ => norm_mul_le_of_le (h₁ ..) (h₁ ..),
    add_sub_cancel, Weight.avg_prod _ _ hm fun _ => h₂ ..]
  --> ⊢ … = (W σ).pair.avg fun s => (W τ).pair.avg fun t => Γ₂ σ τ (x - y - (s, t).1.1, x - y - (s, t).1.2) (-(s, t).2.1, -(s, t).2.2)
  refine Weight.avg_congr _ fun p => Weight.avg_congr _ fun q => ?_
  --> p q : Space × Space  ⊢ … = Γ₂ σ τ (x - y - (p, q).1.1, x - y - (p, q).1.2) (-(p, q).2.1, -(p, q).2.2)
  rw [← h.translate₂ σ τ _ _ (-y)]
  --> ⊢ Γ₂ σ τ (-y + (x - p.1, x - p.2).1, -y + (x - p.1, x - p.2).2) (-y + (y - q.1, y - q.2).1, -y + (y - q.1, y - q.2).2) = …
  simp only [neg_add_eq_sub, sub_sub_cancel_left, sub_right_comm x y]

/-- After unitary multipliers, the pair density has the form `ρ (ρ + h (x - y))`. -/
theorem AreUniform.re_sum_avg (h : AreUniform Γ₁ Γ₂) (he : 0 < cellVolume e)
    (hρ : ∑ σ, Γ₁ σ (0, 0) = (cellVolume e)⁻¹) (x y : Space) :
    (∑ σ, ∑ τ, (W σ).pair.avg
        fun p => (W τ).pair.avg fun q => Γ₂ σ τ (x - p.1, x - p.2) (y - q.1, y - q.2)).re =
      1 / cellVolume e * (1 / cellVolume e +
        smearedHole e W (fun σ τ d d' => Γ₂ σ τ d d' - Γ₁ σ d * Γ₁ τ d') (x - y)) := by
  simp only [h.avg_eq _ _ hW, Finset.sum_add_distrib, ← Finset.sum_mul_sum, hρ, Complex.add_re,
    Complex.re_sum, ← Complex.ofReal_mul, Complex.ofReal_re, smearedHole]
  --> ⊢ (cellVolume e)⁻¹ * (cellVolume e)⁻¹ + ∑ x_1, ∑ i, (smear (W x_1) (W i) (fun d d' => Γ₂ x_1 i d d' - Γ₁ x_1 d * Γ₁ i d') (x - y)).re = 1 / cellVolume e * (1 / cellVolume e + cellVolume e * ∑ x_1, ∑ i, (smear (W x_1) (W i) (fun d d' => Γ₂ x_1 i d d' - Γ₁ x_1 d * Γ₁ i d') (x - y)).re)
  field

/-- The multipliers of all but two electrons cancel in the pair density. -/
theorem IsTorusFunction.torusPairDensity_convolve {F : (Fin (M + 2) → Electron) → ℂ}
    (hF : IsTorusFunction e n F) (he : 0 < cellVolume e) (hn : 0 < n) (x y : Space) :
    torusPairDensity e n (Kick.convolve W F) x y =
      (∑ σ, ∑ τ, (W σ).pair.avg fun p => (W τ).pair.avg fun q =>
        (M + 2) * (M + 1) *
          torusInner e n (fun z => F (vecCons (x - p.1, σ) (vecCons (y - q.1, τ) z)))
            (fun z => F (vecCons (x - p.2, σ) (vecCons (y - q.2, τ) z)))).re := by
  rw [← Complex.ofReal_re (torusPairDensity ..), torusPairDensity]
  --> ⊢ (↑((↑M + 2) * (↑M + 1) * ∑ s, ∑ s', ∫ (z : Fin M → Electron), ‖Kick.convolve W F (vecCons (x, s) (vecCons (y, s') z))‖ ^ 2 ∂configMeasure (region e n))).re = …
  simp only [Weight.avg_const_mul, ← hF.torusInner_convolve_vecCons₂ he hn hW, ← Finset.mul_sum,
    Complex.ofReal_mul, Complex.ofReal_sum, Complex.ofReal_add, Complex.ofReal_natCast,
    Complex.ofReal_ofNat, Complex.ofReal_one]

end Jellium.Kick

end Jellium.Upper.Kick.TorusState

section Jellium.Upper.Kick.TorusKinetic

/-!
# The kinetic energy of the kicked sea on the torus

The Jastrow phase adds `∑ⱼ ∇J(x - xⱼ)` to the momentum of an electron. The mean square of this is an
integral over the two- and three-particle densities of the Fermi sea. The cross term changes sign
when all occupied momenta are reversed, so for one of the two choices we may drop it.

We call that added momentum the *force*. The cross term needs this care because the last shell of
momenta may be only partly filled, so that the sea carries a current. The main statement is
`IsTorusJastrow.exists_torusKinetic_le`.
-/

open MeasureTheory Filter Topology Jellium.Math
open Matrix (vecCons)
open scoped Shortcuts ComplexConjugate Pointwise

namespace Jellium.Kick

variable (e : Fin 3 → Space) (n : ℕ) (K : Bool → Finset (Fin 3 → ℤ)) {J : Bool → Bool → Space → ℝ}
  {k N M up : ℕ} {a : Electron → ℝ}

/-- The `k`-particle density of the Fermi sea. -/
noncomputable def torusDensity (x : Fin k → Electron) : ℝ := (torusMoment e n K (fun _ => 1) x x).re

/-- The mean of `(∑ⱼ a(zⱼ))²` over the other electrons, given one at `x`, times the density there.
We use it with a component of `∇J` for `a`. -/
noncomputable def torusForce (x : Electron) (a : Electron → ℝ) : ℝ :=
  ∫ y, a y * (a y * torusDensity e n K ![x, y] + ∫ z,
    a z * torusDensity e n K ![x, y, z] ∂electronMeasure (region e n)) ∂electronMeasure (region e n)

variable {e n K}

/-- A continuous symmetric function of the electrons. -/
structure IsSymmetricDensity (P : (Fin N → Electron) → ℝ) : Prop where
  continuous : Continuous P
  symm : ∀ (π : Equiv.Perm (Fin N)) z, P (z ∘ π) = P z

namespace IsSymmetricDensity

variable {P : (Fin (N + 1) → Electron) → ℝ} (hP : IsSymmetricDensity P)
include hP

theorem tail (x : Electron) : IsSymmetricDensity fun z => P (vecCons x z) :=
  ⟨hP.continuous.comp (by fun_prop), fun π z =>
    .trans (congrArg P (funext (Fin.cases (by simp) fun _ => by simp)))
      (hP.symm (Equiv.Perm.decomposeFin.symm (0, π)) _)⟩

theorem sum_mul (ha : Continuous a) : IsSymmetricDensity fun z => (∑ j, a (z j)) * P z :=
  ⟨.fun_mul (by fun_prop) hP.continuous,
    fun π z => congrArg₂ _ (Equiv.sum_comp π (a ∘ z)) (hP.symm π z)⟩

/-- All electrons contribute equally to the mean of a one-body sum. -/
theorem integral_sum_mul (ha : Continuous a) :
    ∫ z, (∑ j, a (z j)) * P z ∂configMeasure (region e n) =
      (N + 1) * ∫ y,
        a y * ∫ z, P (vecCons y z) ∂configMeasure (region e n) ∂electronMeasure (region e n) := by
  have hi (j) := integrable_configMeasure (isCompact_region e n)
    ((ha.comp' (continuous_apply j)).fun_mul hP.continuous)
  --> hi : ∀ (j : Fin (N + 1)), Integrable (fun i => a (i j) * P i) (configMeasure (region e n))
  have h (j) : ∫ z, a (z j) * P z ∂configMeasure (region e n) =
      ∫ z, a (z 0) * P z ∂configMeasure (region e n) := by
    rw [← (measurePreserving_piCongrLeft (fun _ => electronMeasure (region e n))
      (Equiv.swap j 0)).symm.integral_comp']
    --> ⊢ (∫ (x : Fin (N + 1) → Electron), a ((MeasurableEquiv.piCongrLeft (fun x => Electron) (Equiv.swap j 0)).symm x j) * P ((MeasurableEquiv.piCongrLeft (fun x => Electron) (Equiv.swap j 0)).symm x) ∂Measure.pi fun x => electronMeasure (region e n)) = …
    exact integral_congr_ae (.of_forall fun z =>
      congrArg₂ (fun i p => a (z i) * p) (Equiv.swap_apply_left j 0) (hP.symm (Equiv.swap j 0) z))
  simp only [Finset.sum_mul]
  --> ⊢ ∫ (z : Fin (N + 1) → Electron), ∑ i, a (z i) * P z ∂configMeasure (region e n) = …
  rw [integral_finsetSum _ fun j _ => hi j, Fintype.sum_congr _ _ h, Fin.sum_const, nsmul_eq_mul,
    Nat.cast_succ, integral_eq_integral_vecCons (hi 0)]
  --> ⊢ (↑N + 1) * ∫ (x : Electron), ∫ (z : Fin N → Electron), a (vecCons x z 0) * P (vecCons x z) ∂Measure.pi fun x => electronMeasure (region e n) ∂electronMeasure (region e n) = …
  simp only [Matrix.cons_val_zero, integral_const_mul]

end IsSymmetricDensity

namespace IsFilling

variable (hK : IsFilling e n K)
include hK

theorem continuous_torusDensity : Continuous (torusDensity (k := k) e n K) :=
  Complex.continuous_re.comp'
    (hK.continuous_torusMoment continuous_const continuous_id' continuous_id')

/-- Integrating out all but `k` electrons gives the `k`-particle density, up to its
normalisation. -/
theorem integral_norm_seaState_sq (hN : N = k + M) (q : Fin N ≃ Σ s, K s) (x : Fin k → Electron) :
    ∫ z, ‖seaState e n q (Matrix.vecAppend hN x z)‖ ^ 2 ∂configMeasure (region e n) =
      M.factorial / N.factorial * torusDensity e n K x := by
  simpa only [Finset.prod_const_one, one_mul, Complex.mul_conj', ← Complex.ofReal_pow,
      integral_complex_ofReal, Complex.ofReal_re, ← Complex.ofReal_natCast, ← Complex.ofReal_div,
      Complex.re_ofReal_mul, torusDensity] using
    congrArg Complex.re
      (hK.integral_prod_mul_seaState hN q continuous_const (fun _ => one_ne_zero) x x)

/-- Given one electron, the mean square of a sum over the others needs only the densities of two and
three electrons. -/
theorem integral_sum_sq_mul (q : Fin (M + 3) ≃ Σ s, K s) (x : Electron) (ha : Continuous a) :
    ∫ z, (∑ j, a (z j)) ^ 2 * ‖seaState e n q (vecCons x z)‖ ^ 2 ∂configMeasure (region e n) =
      torusForce e n K x a / (M + 3) := by
  have hD := isFermionic_seaState (e := e) (n := n) q
  --> hD : IsFermionic (K true).card (seaState e n q)
  have hP := IsSymmetricDensity.tail (P := (‖seaState e n q ·‖ ^ 2))
    ⟨hD.continuous.norm.pow 2, fun π z => by rw [hD.norm_comp_perm]⟩ x
  --> hP : IsSymmetricDensity fun z => ‖seaState e n q (vecCons x z)‖ ^ 2
  have h₂ (y) := hK.integral_norm_seaState_sq (add_comm (M + 1) 2) q ![x, y]
  --> h₂ : ∀ (y : Electron), ∫ (z : Fin (M + 1) → Electron), ‖seaState e n q (Matrix.vecAppend ⋯ ![x, y] z)‖ ^ 2 ∂configMeasure (region e n) = ↑(M + 1).factorial / ↑(M + 1 + 2).factorial * torusDensity e n K ![x, y]
  have h₃ (y z) := hK.integral_norm_seaState_sq (add_comm M 3) q ![x, y, z]
  --> h₃ : ∀ (y z : Electron), ∫ (z_1 : Fin M → Electron), ‖seaState e n q (Matrix.vecAppend ⋯ ![x, y, z] z_1)‖ ^ 2 ∂configMeasure (region e n) = ↑M.factorial / ↑(M + 3).factorial * torusDensity e n K ![x, y, z]
  simp only [Matrix.cons_vecAppend, Matrix.empty_vecAppend] at h₂ h₃
  --> h₂ : ∀ (y : Electron), ∫ (z : Fin (M + 1) → Electron), ‖seaState e n q (vecCons x (vecCons y z))‖ ^ 2 ∂configMeasure (region e n) = …
  --> h₃ : ∀ (y z : Electron), ∫ (z_1 : Fin M → Electron), ‖seaState e n q (vecCons x (vecCons y (vecCons z z_1)))‖ ^ 2 ∂configMeasure (region e n) = …
  simp only [sq (∑ _, _ : ℝ), mul_assoc]
  -- By symmetry, one of the two sums may be taken at the first electron. The other then has a term
  -- for that electron, and equal terms for all the rest.
  --> ⊢ ∫ (z : Fin (M + 2) → Electron), (∑ j, a (z j)) * ((∑ j, a (z j)) * ‖seaState e n q (vecCons x z)‖ ^ 2) ∂configMeasure (region e n) = torusForce e n K x a / (↑M + 3)
  rw [(hP.sum_mul ha).integral_sum_mul ha, torusForce, ← integral_const_mul, ← integral_div]
  --> ⊢ ∫ (a_1 : Electron), (↑(M + 1) + 1) * (a a_1 * ∫ (z : Fin (M + 1) → Electron), (∑ j, a (vecCons a_1 z j)) * ‖seaState e n q (vecCons x (vecCons a_1 z))‖ ^ 2 ∂configMeasure (region e n)) ∂electronMeasure (region e n) = ∫ (a_1 : Electron), a a_1 * (a a_1 * torusDensity e n K ![x, a_1] + ∫ (z : Electron), a z * torusDensity e n K ![x, a_1, z] ∂electronMeasure (region e n)) / (↑M + 3) ∂electronMeasure (region e n)
  refine integral_congr_ae (.of_forall fun y => ?_)
  --> y : Electron  ⊢ (fun a_1 => …) y = (fun a_1 => …) y
  simp only [Fin.sum_univ_succ (n := M + 1), Matrix.cons_val_zero, Matrix.cons_val_succ,
    add_mul (a y)]
  --> ⊢ (↑(M + 1) + 1) * (a y * ∫ (z : Fin (M + 1) → Electron), a y * ‖seaState e n q (vecCons x (vecCons y z))‖ ^ 2 + (∑ x, a (z x)) * ‖seaState e n q (vecCons x (vecCons y z))‖ ^ 2 ∂configMeasure (region e n)) = a y * (a y * torusDensity e n K ![x, y] + ∫ (z : Electron), a z * torusDensity e n K ![x, y, z] ∂electronMeasure (region e n)) / (↑M + 3)
  rw [integral_add
      ((integrable_configMeasure (isCompact_region e n) (hP.tail y).continuous).const_mul _)
      (integrable_configMeasure (isCompact_region e n) ((hP.tail y).sum_mul ha).continuous),
    (hP.tail y).integral_sum_mul ha]
  --> ⊢ (↑(M + 1) + 1) * (a y * (∫ (a_1 : Fin (M + 1) → Electron), a y * ‖seaState e n q (vecCons x (vecCons y a_1))‖ ^ 2 ∂configMeasure (region e n) + (↑M + 1) * ∫ (y_1 : Electron), a y_1 * ∫ (z : Fin M → Electron), ‖seaState e n q (vecCons x (vecCons y (vecCons y_1 z)))‖ ^ 2 ∂configMeasure (region e n) ∂electronMeasure (region e n))) = …
  simp only [integral_const_mul, h₂, h₃, mul_left_comm (a _) (_ / _), Nat.factorial_succ,
    Nat.cast_mul, Nat.cast_succ]
  --> ⊢ (↑M + 1 + 1) * (a y * ((↑M + 1) * ↑M.factorial / ((↑M + 1 + 1 + 1) * ((↑M + 1 + 1) * ((↑M + 1) * ↑M.factorial))) * (a y * torusDensity e n K ![x, y]) + (↑M + 1) * (↑M.factorial / ((↑M + 1 + 1 + 1) * ((↑M + 1 + 1) * ((↑M + 1) * ↑M.factorial))) * ∫ (a_1 : Electron), a a_1 * torusDensity e n K ![x, y, a_1] ∂electronMeasure (region e n)))) = …
  field

/-- The `k`-particle density is unchanged if we translate all the electrons by `r`, and each by any
period. -/
theorem torusDensity_congr {x y : Fin k → Electron} (r : Space)
    (h : ∀ i, seaVec e n K (x i) = seaVec e n K (r + (y i).1, (y i).2)) :
    torusDensity e n K x = torusDensity e n K y := by
  simp only [torusDensity, hK.torusMoment_one, h]
  --> ⊢ (Matrix.of fun i j => inner ℂ (seaVec e n K (r + (y i).1, (y i).2)) (seaVec e n K (r + (y j).1, (y j).2))).det.re = (Matrix.of fun i j => inner ℂ (seaVec e n K (y i)) (seaVec e n K (y j))).det.re
  simp only [inner_seaVec hK.volume_pos, add_sub_add_left_eq_sub]

/-- The three-body integrand of the squared force is continuous and periodic. -/
theorem isTorusField_force₃ (ha : IsTorusField e n a) (x y : Electron) :
    IsTorusField e n fun z => a z * torusDensity e n K ![x, y, z] :=
  ⟨ha.continuous.fun_mul (hK.continuous_torusDensity.comp' (by fun_prop)),
    fun s m r => congrArg₂ _ (ha.periodic s m r)
      (hK.torusDensity_congr 0 (by simp [Fin.forall_fin_succ, hK.seaVec_periodic]))⟩

/-- The two-body integrand of the squared force is continuous and periodic. -/
theorem isTorusField_force₂ (ha : IsTorusField e n a) (x : Electron) :
    IsTorusField e n fun y => a y * torusDensity e n K ![x, y] +
      ∫ z, a z * torusDensity e n K ![x, y, z] ∂electronMeasure (region e n) := by
  refine ⟨(ha.continuous.fun_mul (hK.continuous_torusDensity.comp' (by fun_prop))).fun_add
        (continuous_integral_electron
          (ha.continuous.snd'.fun_mul (hK.continuous_torusDensity.comp' (by fun_prop)))),
      fun s m r => congrArg₂ _ (congrArg₂ _ (ha.periodic s m r) ?_)
        (integral_congr_ae (.of_forall fun z => congrArg (a z * ·) ?_))⟩ <;>
    exact hK.torusDensity_congr 0 (by simp [Fin.forall_fin_succ, hK.seaVec_periodic])

/-- The sea is homogeneous, so the electron that feels the force may be put at the origin. -/
theorem torusForce_translate (ha : IsTorusField e n a) (x : Electron) :
    torusForce e n K x (fun z => a (z.1 - x.1, z.2)) = torusForce e n K (0, x.2) a := by
  have hb : IsTorusField e n fun z => a (z.1 - x.1, z.2) :=
    ⟨ha.continuous.comp (by fun_prop), fun s m r => by simp only [add_sub_right_comm, ha.periodic]⟩
  rw [torusForce, ← hK.integral_comp_add (hb.mul (hK.isTorusField_force₂ hb x)) x.1]
  --> ⊢ ∫ (z : Electron), a ((x.1 + z.1, z.2).1 - x.1, (x.1 + z.1, z.2).2) * (a ((x.1 + z.1, z.2).1 - x.1, (x.1 + z.1, z.2).2) * torusDensity e n K ![x, (x.1 + z.1, z.2)] + ∫ (z_1 : Electron), a (z_1.1 - x.1, z_1.2) * torusDensity e n K ![x, (x.1 + z.1, z.2), z_1] ∂electronMeasure (region e n)) ∂electronMeasure (region e n) = torusForce e n K (0, x.2) a
  refine integral_congr_ae (.of_forall fun y => ?_)
  --> y : Electron
  --> ⊢ (fun z => …) y = (fun y => a y * (a y * torusDensity e n K ![(0, x.2), y] + ∫ (z : Electron), a z * torusDensity e n K ![(0, x.2), y, z] ∂electronMeasure (region e n))) y
  beta_reduce
  --> ⊢ a ((x.1 + y.1, y.2).1 - x.1, (x.1 + y.1, y.2).2) * (a ((x.1 + y.1, y.2).1 - x.1, (x.1 + y.1, y.2).2) * torusDensity e n K ![x, (x.1 + y.1, y.2)] + ∫ (z : Electron), a (z.1 - x.1, z.2) * torusDensity e n K ![x, (x.1 + y.1, y.2), z] ∂electronMeasure (region e n)) = …
  rw [← hK.integral_comp_add (hK.isTorusField_force₃ hb x _) x.1]
  --> ⊢ … * (… + ∫ (z : Electron), a ((x.1 + z.1, z.2).1 - x.1, (x.1 + z.1, z.2).2) * torusDensity e n K ![x, (x.1 + y.1, y.2), (x.1 + z.1, z.2)] ∂electronMeasure (region e n)) = …
  simp only [add_sub_cancel_left]
  --> ⊢ a (y.1, y.2) * (a (y.1, y.2) * … + ∫ (z : Electron), a (z.1, z.2) * … ∂electronMeasure (region e n)) = …
  refine congrArg _ (congrArg₂ _ (congrArg _ ?_)
      (integral_congr_ae (.of_forall fun z => congrArg (a z * ·) ?_))) <;>
    exact hK.torusDensity_congr x.1 (by simp [Fin.forall_fin_succ])

end IsFilling

/-- Reversing the momenta conjugates the determinant. -/
theorem exists_seaState_neg (q : Fin N ≃ Σ s, K s) :
    ∃ q' : Fin N ≃ Σ s, (-K s : Finset _), seaState e n q' = fun z => conj (seaState e n q z) := by
  refine ⟨q.trans (.sigmaCongrRight fun s => (Equiv.neg _).subtypeEquiv (by simp)),
    funext fun z => ?_⟩
  --> z : Fin N → Electron
  --> ⊢ seaState e n (q.trans (Equiv.sigmaCongrRight fun s => Equiv.subtypeEquiv (Equiv.neg (Fin 3 → ℤ)) ⋯)) z = (starRingEnd ℂ) (seaState e n q z)
  simp only [seaState, map_mul, map_inv₀, Complex.conj_ofReal, conj_slater]
  --> ⊢ (↑√↑N.factorial)⁻¹ * slater (seaOrbital e n …) z = (↑√↑N.factorial)⁻¹ * slater (fun a y => (starRingEnd ℂ) (seaOrbital e n q a y)) z
  refine congrArg (_ * slater · z) (funext₂ fun a x => ?_)
  --> a : Fin N;  x : Electron  ⊢ seaOrbital e n … a x = (starRingEnd ℂ) (seaOrbital e n q a x)
  change waveOrbital e n (q a).1 (-(q a).2.1) x = _
  --> ⊢ waveOrbital e n (q a).fst (-↑(q a).snd) x = (starRingEnd ℂ) (seaOrbital e n q a x)
  simp only [seaOrbital, waveOrbital, map_mul, apply_ite conj, map_inv₀, Complex.conj_ofReal,
    map_zero, conj_torusWave]
  --> ⊢ (if (q a).fst = x.2 then (↑√(↑n ^ 3 * cellVolume e))⁻¹ else 0) * torusWave e n (-↑(q a).snd) x.1 = (if (q a).fst = x.2 then (↑√(↑n ^ 3 * cellVolume e))⁻¹ else 0) * torusWave e n (↑(q a).snd) (-x.1)
  simp only [torusWave, map_neg, inner_neg_left, inner_neg_right]

/-- The cross term of a kick with the current cancels between a function and its conjugate. -/
theorem gradientSq_cis_mul_add {U : Space → ℝ} {U' : Space →L[ℝ] ℝ} {f : Space → ℂ} {r : Space}
    (hU : HasFDerivAt U U' r) (hf : DifferentiableAt ℝ f r) :
    gradientSq (fun r => cis (U r) * f r) r + gradientSq (fun r => cis (U r) * conj (f r)) r =
      2 * (gradientSq f r + ∑ k, U' (.single k 1) ^ 2 * ‖f r‖ ^ 2) := by
  have h {f : Space → ℂ} {f' : Space →L[ℝ] ℂ} (hf : HasFDerivAt f f' r) (v : Space) :
      ‖fderiv ℝ (fun r => cis (U r) * f r) r v‖ = ‖f' v + f r * (Complex.I * U' v)‖ := by
    have hc : HasFDerivAt
        (fun r => cis (U r)) (cis (U r) • Complex.I • Complex.ofRealCLM ∘L U') r :=
      ((Complex.ofRealCLM.hasFDerivAt.comp r hU).mul_const Complex.I).cexp
    simp only [(hc.fun_mul hf).fderiv, add_apply, smul_apply, smul_eq_mul, mul_left_comm _ (cis _),
      ← mul_add, norm_mul, norm_cis, one_mul, ContinuousLinearMap.comp_apply,
      Complex.ofRealCLM_apply]
  simp only [gradientSq, h hf.hasFDerivAt, h (f := fun r => conj (f r)) hf.hasFDerivAt.star,
    ← Finset.sum_add_distrib, Finset.mul_sum, Complex.sq_norm, Complex.normSq_apply]
  exact Finset.sum_congr rfl fun k _ => by simp; /-> k : Fin 3;  x✝ : k ∈ Finset.univ  ⊢ (long) -/ ring

/-- Averaged over a state and its time reverse, a kick adds only half its squared force to the
kinetic energy. -/
theorem IsPairFunction.kineticDensity_kicked_add (hJ : IsPairFunction J)
    {D : (Fin (N + 1) → Electron) → ℂ} (hD : IsFermionic up D) (x : Electron)
    (z : Fin N → Electron) :
    kineticDensity (kicked J D) 0 (vecCons x z) +
        kineticDensity (kicked J fun z => conj (D z)) 0 (vecCons x z) -
        2 * kineticDensity D 0 (vecCons x z) =
      ∑ k, (∑ j, axisDeriv (J x.2 (z j).2) k ((z j).1 - x.1)) ^ 2 * ‖D (vecCons x z)‖ ^ 2 := by
  have hf := (hD.hasFDerivAt_update (vecCons x.2 fun j => (z j).2)
    (vecCons x.1 fun j => (z j).1) 0).differentiableAt
  --> hf : DifferentiableAt ℝ (fun r => D (Function.update (withSpin (vecCons x.2 fun j => (z j).2) (vecCons x.1 fun j => (z j).1)) 0 (r, vecCons x.2 (fun j => (z j).2) 0))) (vecCons x.1 (fun j => (z j).1) 0)
  rw [withSpin_vecCons] at hf
  --> hf : DifferentiableAt ℝ (fun r => D (Function.update (vecCons (x.1, x.2) (withSpin (fun j => (z j).2) fun j => (z j).1)) 0 …)) (vecCons x.1 (fun j => (z j).1) 0)
  simp only [vecCons, Fin.update_cons_zero, Fin.cons_zero] at hf
  --> hf : DifferentiableAt ℝ (fun r => D (Fin.cons (r, x.2) (withSpin (fun j => (z j).2) fun j => (z j).1))) x.1
  have h := gradientSq_cis_mul_add (f := fun r => D (vecCons (r, x.2) z))
    ((HasFDerivAt.fun_sum (u := .univ) fun j _ =>
      ((hJ.smooth x.2 (z j).2).differentiable (by simp) _).hasFDerivAt.comp x.1
        ((hasFDerivAt_id x.1).const_sub (z j).1)).add_const (J x.2 x.2 0 / 2 + jastrowPhase J z)) hf
  simp only [Function.comp_apply, id, sum_apply, ContinuousLinearMap.comp_apply, neg_apply,
    ContinuousLinearMap.id_apply, ContinuousLinearMap.map_neg, Finset.sum_neg_distrib, neg_sq] at h
  simp only [kineticDensity_vecCons, kicked, hJ.jastrowPhase_vecCons, axisDeriv]
  linear_combination h / 2

namespace IsTorusJastrow

variable (hJ : IsTorusJastrow e n J) (hK : IsFilling e n K)
include hJ

theorem isTorusField_axisDeriv (σ : Bool) (k : Fin 3) :
    IsTorusField e n fun z => axisDeriv (J σ z.2) k z.1 :=
  ⟨continuous_prod_of_discrete_right.2 fun τ => continuous_axisDeriv (hJ.smooth σ τ) k,
    fun s m r => by simp only [axisDeriv, ← fderiv_comp_add_right, hJ.periodic σ s m]⟩

include hK

/-- With the momenta `K` or with their opposites, the kinetic energy of the kicked sea is at most
that of the sea, plus half the mean squared force. -/
theorem exists_torusKinetic_le (hn : 2 ≤ n) :
    ∃ K', (K' = K ∨ K' = fun s => -K s) ∧
      ∃ (M : ℕ) (q : Fin (M + 2) ≃ Σ s, K' s), torusKinetic e n (kicked J (seaState e n q)) ≤
        cellVolume e * (∑ s, (n ^ 3 * cellVolume e)⁻¹ • ∑ j ∈ K s, ‖torusMomentum e n j‖ ^ 2 / 2 +
          (∑ k, ∑ σ, torusForce e n K (0, σ) fun z => axisDeriv (J σ z.2) k z.1) / 2) := by
  have he := hK.volume_pos
  --> he : 0 < cellVolume e
  obtain ⟨M, hM⟩ := Nat.exists_eq_add_of_le' (le_trans (by simp) (Nat.pow_le_pow_left hn 3) : 3 ≤ _)
  --> M : ℕ;  hM : n ^ 3 = M + 3
  have q : Fin (M + 3) ≃ Σ s, K s := Fintype.equivOfCardEq <| by
    --> ⊢ Fintype.card (Fin (M + 3)) = Fintype.card ((s : Bool) × ↥(K s))
    simp only [Fintype.card_fin, Fintype.card_sigma, Fintype.card_coe, hK.card, hM]
  -- The sea may carry a current. So add the energy of its time reverse, and keep the better one.
  obtain ⟨q', hq'⟩ := exists_seaState_neg (e := e) (n := n) q
  --> q' : Fin (M + 3) ≃ (s : Bool) × ↥(-K s)
  --> hq' : seaState e n q' = fun z => (starRingEnd ℂ) (seaState e n q z)
  generalize ht : cellVolume e * (_ + _) = t
  --> t : ℝ
  --> ht : cellVolume e * (∑ s, (↑n ^ 3 * cellVolume e)⁻¹ • ∑ j ∈ K s, ‖(torusMomentum e n) j‖ ^ 2 / 2 + (∑ k, ∑ σ, torusForce e n K (0, σ) fun z => axisDeriv (J σ z.2) k z.1) / 2) = t
  --> ⊢ ∃ K', (K' = K ∨ K' = fun s => -K s) ∧ ∃ M q, torusKinetic e n (kicked J (seaState e n q)) ≤ t
  suffices torusKinetic e n (kicked J (seaState e n q)) +
      torusKinetic e n (kicked J (seaState e n q')) = t + t by
    --> this : torusKinetic e n (kicked J (seaState e n q)) + torusKinetic e n (kicked J (seaState e n q')) = t + t
    rcases le_or_le_of_add_le_add this.le with h | h
    --> h : torusKinetic e n (kicked J (seaState e n q)) ≤ t
    exacts [⟨_, .inl rfl, _, q, h⟩, ⟨_, .inr rfl, _, q', h⟩]
  have hΩ := isCompact_region e n
  --> hΩ : IsCompact (region e n)
  have hD := isFermionic_seaState (e := e) (n := n) q
  --> hD : IsFermionic (K true).card (seaState e n q)
  have hi {up} {D : (Fin (M + 3) → Electron) → ℂ} (hD : IsFermionic up D) :=
    integrable_configMeasure hΩ (hD.continuous_kineticDensity 0)
  --> hi : ∀ {up : ℕ} {D : (Fin (M + 3) → Electron) → ℂ}, IsFermionic up D → Integrable (kineticDensity D 0) (configMeasure (region e n))
  have i₁ := hi (hJ.isFermionic_kicked hD)
  --> i₁ : Integrable (kineticDensity (kicked J (seaState e n q)) 0) (configMeasure (region e n))
  have i₂ := hi (hJ.isFermionic_kicked (isFermionic_seaState (e := e) (n := n) q'))
  --> i₂ : Integrable (kineticDensity (kicked J (seaState e n q')) 0) (configMeasure (region e n))
  let F (σ) := (∑ k, torusForce e n K (0, σ) fun z => axisDeriv (J σ z.2) k z.1) / (M + 3)
  -- In the sum, the kick adds only its mean squared force.
  have h := (integral_eq_integral_vecCons ((i₁.fun_add i₂).sub' ((hi hD).const_mul 2))).trans <|
    integral_congr_ae (g := fun x => F x.2) <| .of_forall fun x => by
      --> x : Electron
      --> ⊢ (fun x => ∫ (z : Fin (M + 2) → Electron), kineticDensity (kicked J (seaState e n q)) 0 (vecCons x z) + kineticDensity (kicked J (seaState e n q')) 0 (vecCons x z) - 2 * kineticDensity (seaState e n q) 0 (vecCons x z) ∂Measure.pi fun x => electronMeasure (region e n)) x = (fun x => F x.2) x
      have ha := hJ.isTorusField_axisDeriv x.2
      --> ha : ∀ (k : Fin 3), IsTorusField e n fun z => axisDeriv (J x.2 z.2) k z.1
      have hb (k) : Continuous fun z : Electron => axisDeriv (J x.2 z.2) k (z.1 - x.1) :=
        (ha k).continuous.comp₂ (continuous_fst.sub continuous_const) continuous_snd
      simp only [hq', hJ.kineticDensity_kicked_add hD, F, Finset.sum_div,
        ← hK.torusForce_translate (ha _), ← hK.integral_sum_sq_mul q x (hb _)]
      --> ⊢ (∫ (z : Fin (M + 2) → Electron), ∑ k, (∑ j, axisDeriv (J x.2 (z j).2) k ((z j).1 - x.1)) ^ 2 * ‖seaState e n q (vecCons x z)‖ ^ 2 ∂…) = ∑ x_1, ∫ (z : Fin (M + 2) → Electron), (∑ j, axisDeriv (J x.2 (z j).2) x_1 ((z j).1 - x.1)) ^ 2 * ‖seaState e n q (vecCons x z)‖ ^ 2 ∂configMeasure (region e n)
      exact integral_finsetSum _ fun k _ => integrable_configMeasure hΩ <|
        ((continuous_finsetSum _ fun j _ => (hb k).comp' (continuous_apply j)).fun_pow 2).fun_mul
          ((hD.continuous.comp' (by fun_prop)).norm.fun_pow 2)
  --> h : (∫ (z : Fin (M + 2 + 1) → Electron), kineticDensity (kicked J (seaState e n q)) 0 z + kineticDensity (kicked J (seaState e n q')) 0 z - 2 * kineticDensity (seaState e n q) 0 z ∂Measure.pi fun x => electronMeasure (region e n)) = ∫ (a : Electron), F a.2 ∂electronMeasure (region e n)
  rw [integral_sub (i₁.fun_add i₂) ((hi hD).const_mul 2), integral_add i₁ i₂, integral_const_mul,
    integral_electronMeasure hΩ continuous_of_discreteTopology.snd', sub_eq_iff_eq_add] at h
  --> h : ∫ (a : Fin (M + 3) → Electron), kineticDensity (kicked J (seaState e n q)) 0 a ∂configMeasure (region e n) + ∫ (a : Fin (M + 3) → Electron), kineticDensity (kicked J (seaState e n q')) 0 a ∂configMeasure (region e n) = (∑ s, ∫ (r : Space) in region e n, F (r, s).2) + 2 * ∫ (a : Fin (M + 3) → Electron), kineticDensity (seaState e n q) 0 a ∂configMeasure (region e n)
  refine h.trans ?_
  --> ⊢ (∑ s, ∫ (r : Space) in region e n, F (r, s).2) + 2 * ∫ (a : Fin (M + 3) → Electron), kineticDensity (seaState e n q) 0 a ∂configMeasure (region e n) = t + t
  rw [← torusKinetic, torusKinetic_seaState he hK.size_pos, ← ht]
  --> ⊢ … + 2 * ((∑ s, ∑ j ∈ K s, ‖(torusMomentum e n) j‖ ^ 2 / 2) / (↑(M + 2) + 1)) = cellVolume e * (∑ s, (↑n ^ 3 * cellVolume e)⁻¹ • ∑ j ∈ K s, ‖(torusMomentum e n) j‖ ^ 2 / 2 + (∑ k, ∑ σ, torusForce e n K (0, σ) fun z => axisDeriv (J σ z.2) k z.1) / 2) + cellVolume e * (∑ s, (↑n ^ 3 * cellVolume e)⁻¹ • ∑ j ∈ K s, ‖(torusMomentum e n) j‖ ^ 2 / 2 + (∑ k, ∑ σ, torusForce e n K (0, σ) fun z => axisDeriv (J σ z.2) k z.1) / 2)
  simp only [setIntegral_const, volume_real_region n he, show (n : ℝ) ^ 3 = M + 3 from mod_cast hM,
    Fintype.sum_bool, F, smul_eq_mul, Finset.sum_add_distrib, Nat.cast_succ]
  field

end IsTorusJastrow

end Jellium.Kick

end Jellium.Upper.Kick.TorusKinetic

section Jellium.Upper.Kick.Limit

/-!
# From the torus to infinite volume

The moments of the Fermi sea factorise over the spins, and each factor converges because the kernel
does. So the density matrices of the kicked sea converge pointwise. Its kinetic energy converges by
dominated convergence.

The torus has `n × n × n` cells, and a prime marks a sequence that is indexed by `n`. We integrate
over the period cell that is centred on the origin, since those cells exhaust space.

## Main statements

* `IsSeaSequence.tendsto_spinMoment`: the finite determinants tend to Fredholm's.
* `IsSeaSequence.isClusteredLimit`: the connected density matrices converge, with uniform bounds.
* `IsSeaSequence.tendsto_torusForce`: the kinetic energy of the pair phase converges.
-/

open MeasureTheory Filter Topology Jellium.Math
open scoped Shortcuts ComplexInnerProductSpace

namespace Jellium.Kick

/-- A pointwise limit of functions that are eventually measurable is measurable. -/
theorem measurable_of_eventually {X : Type*} [MeasurableSpace X] {f' : ℕ → X → ℂ} {f : X → ℂ}
    (hm : ∀ᶠ n in atTop, Measurable (f' n)) (h : ∀ x, Tendsto (f' · x) atTop (𝓝 (f x))) :
    Measurable f := by
  obtain ⟨n₀, h₀⟩ := eventually_atTop.1 hm
  --> n₀ : ℕ;  h₀ : ∀ (b : ℕ), n₀ ≤ b → Measurable (f' b)
  exact measurable_of_tendsto_metrizable (fun n => h₀ (n + n₀) (n₀.le_add_left n))
    (tendsto_pi_nhds.2 fun x => (h x).comp (tendsto_add_atTop_nat n₀))

variable {e : Fin 3 → Space} {n k : ℕ}

/-- The moments of the Fermi sea of spin `s` on the torus. -/
noncomputable def spinMoment (e : Fin 3 → Space) (n : ℕ) (K : Bool → Finset (Fin 3 → ℤ)) (s : Bool)
    (u : Space → ℂ) (x y : Fin k → Space) : ℂ :=
  frameMoment (volume.restrict (centredCell e n)) (fun r => seaVec e n K (r, s)) u x y

namespace IsFilling

variable {K : Bool → Finset (Fin 3 → ℤ)} (hK : IsFilling e n K) {u : Electron → ℂ} {σ τ : Bool}
include hK

theorem isFrame_spin (s : Bool) : IsFrame (fun r => seaVec e n K (r, s)) (cellVolume e)⁻¹ :=
  ⟨hK.isFrame.measurable.comp_measurable measurable_prodMk_right, fun _ => hK.isFrame.norm_sq_le _⟩

/-- An integral over one electron is a sum over its spin of integrals over the centred cell. -/
theorem integral_eq_sum {E : Type*} [NormedAddCommGroup E] [NormedSpace ℝ E] [CompleteSpace E]
    {f : Electron → E} (hf : IsTorusField e n f) :
    ∫ z, f z ∂electronMeasure (region e n) = ∑ s, ∫ r in centredCell e n, f (r, s) :=
  (integral_electronMeasure (isCompact_region e n) hf.continuous).trans <|
    Finset.sum_congr rfl fun s _ => integral_region_eq_centredCell hK.volume_pos hK.size_pos
      (hf.continuous.comp (.prodMk_left s)) (hf.periodic s)

/-- The seas of the two spins are independent, so their moments multiply. In the first part all the
held electrons have the spin `σ`, and in the second there is one of each spin. -/
theorem torusMoment_eq_mul (hu : IsTorusField e n u) (h : τ ≠ σ) :
    (∀ k (x y : Fin k → Space), torusMoment e n K u ((·, σ) ∘ x) ((·, σ) ∘ y) =
      spinMoment e n K σ (fun r => u (r, σ)) x y * spinMoment e n K τ (fun r => u (r, τ)) ![] ![]) ∧
    ∀ x y x' y', torusMoment e n K u ![(x, τ), (x', σ)] ![(y, τ), (y', σ)] =
      spinMoment e n K τ (fun r => u (r, τ)) ![x] ![y] *
        spinMoment e n K σ (fun r => u (r, σ)) ![x'] ![y'] := by
  have hi (s) := integrableOn_centredCell (n := n) hK.volume_pos
    ((hu.continuous.comp' (.prodMk_left s)).fun_sub (continuous_const (y := 1)))
  --> hi : ∀ (s : Bool), Integrable (fun i => u (i, s) - 1) (volume.restrict (centredCell e n))
  have ho (x y) : ⟪seaVec e n K (x, τ), seaVec e n K (y, σ)⟫ = 0 := by
    rw [inner_seaVec hK.volume_pos, ite_eq_right h]
  have hsum := hK.integral_eq_sum (hK.isTorusField_smul_ketBra hu)
  --> hsum : ∫ (z : Electron), (u z - 1) • ketBra (seaVec e n K z) (seaVec e n K z) ∂electronMeasure (region e n) = ∑ s, ∫ (r : Space) in centredCell e n, (u (r, s) - 1) • ketBra (seaVec e n K (r, s)) (seaVec e n K (r, s))
  rw [show Finset.univ = {σ, τ} by cases σ <;> cases τ <;> first | contradiction | decide,
    Finset.sum_pair h.symm] at hsum
  --> hsum : … = (∫ (r : Space) in centredCell e n, (u (r, σ) - 1) • ketBra (seaVec e n K (r, σ)) (seaVec e n K (r, σ))) + ∫ (r : Space) in centredCell e n, (u (r, τ) - 1) • ketBra (seaVec e n K (r, τ)) (seaVec e n K (r, τ))
  refine ⟨fun k x y =>
        .trans ?_ ((hK.isFrame_spin σ).minorDet_parallel (hK.isFrame_spin τ) (hi σ) (hi τ) ho x y),
      fun x y x' y' => .trans ?_ ((hK.isFrame_spin σ).minorDet_antiparallel (hK.isFrame_spin τ)
        (hi σ) (hi τ) ho x y x' y')⟩ <;>
    simp only [torusMoment, frameMoment, mixture, hsum, Function.comp_apply, minorDet,
      Matrix.cons_val_zero, Matrix.cons_val_succ]

theorem norm_torusDensity_le (x : Fin k → Electron) :
    ‖torusDensity e n K x‖ ≤ 2 ^ k * detBound (0 * (cellVolume e)⁻¹ + k * (cellVolume e)⁻¹) :=
  (Complex.abs_re_le_norm _).trans
    (hK.isFrame.norm_frameMoment_le (inv_pos.2 hK.volume_pos).le (integrable_const _) (by simp) x x)

end IsFilling

/-! ### Sequences of tori -/

/-- Fillings of all large tori, whose kernels tend to those of Fermi seas. -/
structure IsSeaSequence (e : Fin 3 → Space) (kF : Bool → ℝ) (K : ℕ → Bool → Finset (Fin 3 → ℤ)) :
    Prop where
  filling : ∀ᶠ n in atTop, IsFilling e n (K n)
  kernel : ∀ s r, Tendsto (fun n => seaDensityMatrix e n (K n s) r) atTop (𝓝 (fermiKernel (kF s) r))

/-- Pair functions on all large tori that approximate `J`. -/
structure IsJastrowSequence (e : Fin 3 → Space) (J' : ℕ → Bool → Bool → Space → ℝ)
    (J : Bool → Bool → Space → ℝ) : Prop extends IsJastrow J where
  torus : ∀ᶠ n in atTop, IsTorusJastrow e n (J' n)
  approximates : ∀ σ τ, Approximates e (J' · σ τ) (J σ τ)

/-- The hypotheses of dominated convergence on the growing cells. -/
structure CellTendsto {E : Type*} [NormedAddCommGroup E] (e : Fin 3 → Space) (f' : ℕ → Space → E)
    (f : Space → E) : Prop where
  tendsto : ∀ x, Tendsto (f' · x) atTop (𝓝 (f x))
  dominated : ∃ G : Space → ℝ,
    Integrable G ∧ ∀ᶠ n in atTop, Continuous (f' n) ∧ ∀ x ∈ centredCell e n, ‖f' n x‖ ≤ G x

/-- Pair functions on all large tori whose gradients tend to those of `J`. -/
structure IsForceSequence (e : Fin 3 → Space) (J' : ℕ → Bool → Bool → Space → ℝ)
    (J : Bool → Bool → Space → ℝ) : Prop extends IsPairFunction J where
  torus : ∀ᶠ n in atTop, IsTorusJastrow e n (J' n)
  force : ∀ σ τ k, CellTendsto e (fun n => axisDeriv (J' n σ τ) k) (axisDeriv (J σ τ) k) ∧
    ∃ B, ∀ᶠ n in atTop, ∀ z ∈ centredCell e n, ‖axisDeriv (J' n σ τ) k z‖ ≤ B

/-- The connected density matrices `Γ' n` on the tori cluster uniformly, and tend to `Γ`. -/
structure IsClusteredLimit (e : Fin 3 → Space) (Γ' : ℕ → Bool → Bool → Dipole → Dipole → ℂ)
    (Γ : Bool → Bool → Dipole → Dipole → ℂ) : Prop where
  clustered : ∃ C, ∀ᶠ n in atTop, ∀ σ τ, IsClustered (volume.restrict (region e n)) C (Γ' n σ τ)
  tendsto : ∀ σ τ d d', Tendsto (Γ' · σ τ d d') atTop (𝓝 (Γ σ τ d d'))

namespace CellTendsto

variable {E : Type*} [NormedAddCommGroup E] {f' : ℕ → Space → E} {f : Space → E}

theorem integrable (h : CellTendsto e f' f) : Integrable f := by
  obtain ⟨G, hG, hle⟩ := h.dominated
  --> G : Space → ℝ;  hG : Integrable G volume
  --> hle : ∀ᶠ (n : ℕ) in atTop, Continuous[_, PseudoMetricSpace.toUniformSpace.toTopologicalSpace] (f' n) ∧ ∀ x ∈ centredCell e n, ‖f' n x‖ ≤ G x
  obtain ⟨n₀, h₀⟩ := eventually_atTop.1 hle
  --> n₀ : ℕ
  --> h₀ : ∀ (b : ℕ), n₀ ≤ b → Continuous[_, PseudoMetricSpace.toUniformSpace.toTopologicalSpace] (f' b) ∧ ∀ x ∈ centredCell e b, ‖f' b x‖ ≤ G x
  exact hG.mono' (aestronglyMeasurable_of_tendsto_ae atTop
      (fun n => (h₀ (n + n₀) (n₀.le_add_left n)).1.aestronglyMeasurable)
      (.of_forall fun x => (h.tendsto x).comp (tendsto_add_atTop_nat n₀)))
    (.of_forall fun x => le_of_tendsto (h.tendsto x).norm
      ((hle.and (eventually_mem_centredCell e x)).mono fun _ h => h.1.2 x h.2))

/-- A dominated sequence is bounded in `L¹`. -/
theorem exists_integral_norm_le (h : CellTendsto e f' f) (he : 0 < cellVolume e) :
    ∃ L, ∀ᶠ n in atTop, ∫ x in centredCell e n, ‖f' n x‖ ≤ L :=
  let ⟨_, hG, hle⟩ := h.dominated
  ⟨_, hle.mono fun _ h =>
    (setIntegral_mono_on (integrableOn_centredCell he h.1.norm) hG.abs.integrableOn
      (measurableSet_centredCell he) fun x hx => (h.2 x hx).trans (le_abs_self _)).trans
      (setIntegral_le_integral hG.abs (.of_forall fun _ => abs_nonneg _))⟩

/-- Extended by zero outside the cell, the functions meet the conditions of dominated
convergence. -/
theorem indicator (h : CellTendsto e f' f) (he : 0 < cellVolume e) :
    (∀ x, Tendsto (fun n => (centredCell e n).indicator (f' n) x) atTop (𝓝 (f x))) ∧
    ∃ G : Space → ℝ, Integrable G ∧
      ∀ᶠ n in atTop, AEStronglyMeasurable ((centredCell e n).indicator (f' n)) ∧
        ∀ x, ‖(centredCell e n).indicator (f' n) x‖ ≤ G x := by
  obtain ⟨G, hG, hle⟩ := h.dominated
  --> G : Space → ℝ;  hG : Integrable G volume
  --> hle : ∀ᶠ (n : ℕ) in atTop, Continuous[_, PseudoMetricSpace.toUniformSpace.toTopologicalSpace] (f' n) ∧ ∀ x ∈ centredCell e n, ‖f' n x‖ ≤ G x
  refine ⟨fun x => (h.tendsto x).congr' ((eventually_mem_centredCell e x).mono fun n hx =>
      (Set.indicator_of_mem hx _).symm), _, hG.abs,
    hle.mono fun n hn =>
      ⟨hn.1.aestronglyMeasurable.indicator (measurableSet_centredCell he), fun x => ?_⟩⟩
  --> n : ℕ
  --> hn : Continuous[_, PseudoMetricSpace.toUniformSpace.toTopologicalSpace] (f' n) ∧ ∀ x ∈ centredCell e n, ‖f' n x‖ ≤ G x
  --> x : Space  ⊢ ‖(centredCell e n).indicator (f' n) x‖ ≤ |G x|
  rw [norm_indicator_eq_indicator_norm]
  --> ⊢ (centredCell e n).indicator (fun a => ‖f' n a‖) x ≤ |G x|
  exact Set.indicator_apply_le' (fun hx => (hn.2 x hx).trans (le_abs_self _)) fun _ => abs_nonneg _

variable {f' F' : ℕ → Space → ℝ} {f F : Space → ℝ} (h : CellTendsto e f' f) (he : 0 < cellVolume e)
include h he

theorem tendsto_integral :
    Tendsto (fun n => ∫ x in centredCell e n, f' n x) atTop (𝓝 (∫ x, f x)) := by
  obtain ⟨hlim, G, hG, hle⟩ := h.indicator he
  --> hlim : ∀ (x : Space), Tendsto (fun n => (centredCell e n).indicator (f' n) x) atTop (𝓝 (f x))
  --> G : Space → ℝ;  hG : Integrable G volume
  --> hle : ∀ᶠ (n : ℕ) in atTop, AEStronglyMeasurable ((centredCell e n).indicator (f' n)) volume ∧ ∀ (x : Space), ‖(centredCell e n).indicator (f' n) x‖ ≤ G x
  simp only [← integral_indicator (measurableSet_centredCell he)]
  --> ⊢ Tendsto (fun n => ∫ (x : Space), (centredCell e n).indicator (f' n) x ∂volume) atTop (𝓝 (∫ (x : Space), f x))
  exact tendsto_integral_filter_of_dominated_convergence G (hle.mono fun _ h => h.1)
    (hle.mono fun _ h => .of_forall h.2) hG (.of_forall hlim)

/-- The integrals over the cells still converge after we multiply by a bounded sequence that
converges pointwise. -/
theorem tendsto_integral_mul {C : ℝ} (hF : ∀ x, Tendsto (F' · x) atTop (𝓝 (F x)))
    (hC : ∀ᶠ n in atTop, Continuous (F' n) ∧ ∀ x ∈ centredCell e n, ‖F' n x‖ ≤ C) :
    Tendsto (fun n => ∫ x in centredCell e n, f' n x * F' n x) atTop (𝓝 (∫ x, f x * F x)) := by
  obtain ⟨G, hG, hle⟩ := h.dominated
  --> G : Space → ℝ;  hG : Integrable G volume
  --> hle : ∀ᶠ (n : ℕ) in atTop, Continuous (f' n) ∧ ∀ x ∈ centredCell e n, ‖f' n x‖ ≤ G x
  refine tendsto_integral ⟨fun x => (h.tendsto x).mul (hF x), _, hG.mul_const C, ?_⟩ he
  --> ⊢ ∀ᶠ (n : ℕ) in atTop, (Continuous fun x => f' n x * F' n x) ∧ ∀ x ∈ centredCell e n, ‖f' n x * F' n x‖ ≤ G x * C
  filter_upwards [hle, hC] with n h₁ h₂
  --> n : ℕ;  h₁ : Continuous (f' n) ∧ ∀ x ∈ centredCell e n, ‖f' n x‖ ≤ G x
  --> h₂ : Continuous (F' n) ∧ ∀ x ∈ centredCell e n, ‖F' n x‖ ≤ C
  exact ⟨h₁.1.mul h₂.1, fun x hx => norm_mul_le_of_le (h₁.2 x hx) (h₂.2 x hx)⟩

end CellTendsto

variable {kF : Bool → ℝ} {K : ℕ → Bool → Finset (Fin 3 → ℤ)} {J' : ℕ → Bool → Bool → Space → ℝ}
  {J : Bool → Bool → Space → ℝ}

/-! ### The density matrices -/

/-- Every Jastrow function is a limit of periodic ones. -/
theorem IsJastrow.exists_sequence (hJ : IsJastrow J) (he : 0 < cellVolume e) :
    ∃ J', IsJastrowSequence e J' J := by
  choose! P hP using exists_approximates he
  --> P : (Space → ℝ) → ℕ → Space → ℝ
  --> hP : ∀ (f : Space → ℝ), ContDiff ℝ (↑⊤) f → (∀ (x : Space), f (-x) = f x) → Approximates e (P f) f ∧ ∀ n > 0, ContDiff ℝ (↑⊤) (P f n) ∧ (∀ (x : Space), P f n (-x) = P f n x) ∧ IsLatticePeriodic e (↑n) (P f n)
  choose h₁ h₂ h₃ h₄ using fun σ τ => hP _ (hJ.smooth σ τ) (hJ.even σ τ)
  --> h₁ : ∀ (σ τ : Bool), Approximates e (P (J σ τ)) (J σ τ)
  --> h₂ : ∀ (σ τ : Bool), ∀ n > 0, ContDiff ℝ (↑⊤) (P (J σ τ) n)
  --> h₃ : ∀ (σ τ : Bool), ∀ n > 0, ∀ (x : Space), P (J σ τ) n (-x) = P (J σ τ) n x
  --> h₄ : ∀ (σ τ : Bool), ∀ n > 0, IsLatticePeriodic e (↑n) (P (J σ τ) n)
  exact ⟨fun n σ τ => P (J σ τ) n, hJ,
    (eventually_gt_atTop 0).mono fun n hn =>
      ⟨⟨(h₂ · · n hn), (h₃ · · n hn), fun σ τ => by rw [hJ.symm]⟩, (h₄ · · n hn)⟩, h₁⟩

namespace IsJastrowSequence

variable (hJ : IsJastrowSequence e J' J) (σ τ s : Bool) (d d' : Dipole)
include hJ

theorem tendsto (x : Space) : Tendsto (J' · σ τ x) atTop (𝓝 (J σ τ x)) :=
  tendsto_nhds_of_eventually_eq
    (((hJ.approximates σ τ).eventuallyEq x).mono fun _ h => h.eq_of_nhds)

theorem tendsto_cis (x y : Space) :
    Tendsto (fun n => cis (J' n σ τ x - J' n σ τ y)) atTop (𝓝 (cis (J σ τ x - J σ τ y))) :=
  (continuous_cis.tendsto _).comp ((hJ.tendsto σ τ x).sub (hJ.tendsto σ τ y))

/-- The kicks converge along with the Jastrow functions. -/
theorem cellTendsto_kick :
    CellTendsto e (fun n z => dipoleKick (J' n σ s) d z - 1) (dipoleKick (J σ s) d · - 1) := by
  have hi (x) := ((hJ.integrable σ s).comp_sub_right x).abs
  --> hi : ∀ (x : Space), Integrable (fun a => |J σ s (a - x)|) volume
  refine ⟨fun z => (hJ.tendsto_cis σ s _ _).sub_const 1, _, (hi d.1).add (hi d.2), ?_⟩
  --> ⊢ ∀ᶠ (n : ℕ) in atTop, (Continuous fun z => dipoleKick (J' n σ s) d z - 1) ∧ ∀ x ∈ centredCell e n, ‖dipoleKick (J' n σ s) d x - 1‖ ≤ ((fun a => |J σ s (a - d.1)|) + fun a => |J σ s (a - d.2)|) x
  filter_upwards [hJ.torus, (hJ.approximates σ s).abs_le d.1, (hJ.approximates σ s).abs_le d.2]
    with n h h₁ h₂
  --> n : ℕ;  h : IsTorusJastrow e n (J' n)
  --> h₁ : ∀ z ∈ centredCell e n, |J' n σ s (z - d.1)| ≤ |J σ s (z - d.1)|
  --> h₂ : ∀ z ∈ centredCell e n, |J' n σ s (z - d.2)| ≤ |J σ s (z - d.2)|
  exact ⟨((h.isTorusField σ d).continuous.comp' (.prodMk_left s)).fun_sub continuous_const,
    fun z hz => (norm_dipoleKick_sub_one_le ..).trans (add_le_add (h₁ z hz) (h₂ z hz))⟩

/-- The joint kick of two dipoles on the torus tends to that in infinite space. -/
theorem cellTendsto_kick₂ :
    CellTendsto e (fun n z => dipoleKick (J' n σ s) d z * dipoleKick (J' n τ s) d' z - 1)
      fun z => dipoleKick (J σ s) d z * dipoleKick (J τ s) d' z - 1 := by
  obtain ⟨G, hG, h₁⟩ := (hJ.cellTendsto_kick σ s d).dominated
  --> G : Space → ℝ;  hG : Integrable G volume
  --> h₁ : ∀ᶠ (n : ℕ) in atTop, (Continuous fun z => dipoleKick (J' n σ s) d z - 1) ∧ ∀ x ∈ centredCell e n, ‖dipoleKick (J' n σ s) d x - 1‖ ≤ G x
  obtain ⟨G', hG', h₂⟩ := (hJ.cellTendsto_kick τ s d').dominated
  --> G' : Space → ℝ;  hG' : Integrable G' volume
  --> h₂ : ∀ᶠ (n : ℕ) in atTop, (Continuous fun z => dipoleKick (J' n τ s) d' z - 1) ∧ ∀ x ∈ centredCell e n, ‖dipoleKick (J' n τ s) d' x - 1‖ ≤ G' x
  refine ⟨fun z => ((hJ.tendsto_cis σ s _ _).mul (hJ.tendsto_cis τ s _ _)).sub_const 1, _,
    hG.add hG', ?_⟩
  --> ⊢ ∀ᶠ (n : ℕ) in atTop, (Continuous fun z => …) ∧ ∀ x ∈ centredCell e n, ‖dipoleKick (J' n σ s) d x * dipoleKick (J' n τ s) d' x - 1‖ ≤ (G + G') x
  filter_upwards [hJ.torus, h₁, h₂] with n h h₁ h₂
  --> n : ℕ;  h : IsTorusJastrow e n (J' n)
  --> h₁ : (Continuous fun z => dipoleKick (J' n σ s) d z - 1) ∧ ∀ x ∈ centredCell e n, ‖dipoleKick (J' n σ s) d x - 1‖ ≤ G x
  --> h₂ : (Continuous fun z => dipoleKick (J' n τ s) d' z - 1) ∧ ∀ x ∈ centredCell e n, ‖dipoleKick (J' n τ s) d' x - 1‖ ≤ G' x
  exact ⟨((h.isTorusField_mul σ τ d d').continuous.comp' (.prodMk_left s)).fun_sub continuous_const,
    fun z hz => (norm_dipoleKick_mul_sub_one_le ..).trans (add_le_add (h₁.2 z hz) (h₂.2 z hz))⟩

/-- The periodic Jastrow functions are bounded in `L¹`. -/
theorem exists_integral_abs_le (he : 0 < cellVolume e) :
    ∃ L, ∀ᶠ n in atTop, ∀ σ τ, ∫ r in region e n, |J' n σ τ r| ≤ L := by
  obtain ⟨L, hL⟩ := Finite.exists_le fun p : Bool × Bool => ∫ r, |J p.1 p.2 r|
  --> L : ℝ;  hL : ∀ (i : Bool × Bool), ∫ (r : Space), |J i.1 i.2 r| ≤ L
  refine ⟨L, eventually_all.2 fun σ => eventually_all.2 fun τ => ?_⟩
  --> σ τ : Bool  ⊢ ∀ᶠ (x : ℕ) in atTop, ∫ (r : Space) in region e x, |J' x σ τ r| ≤ L
  filter_upwards [eventually_gt_atTop 0, hJ.torus, (hJ.approximates σ τ).abs_le 0] with n hn h hle
  --> n : ℕ;  hn : 0 < n;  h : IsTorusJastrow e n (J' n)
  --> hle : ∀ z ∈ centredCell e n, |J' n σ τ (z - 0)| ≤ |J σ τ (z - 0)|
  --> ⊢ ∫ (r : Space) in region e n, |J' n σ τ r| ≤ L
  simp only [sub_zero] at hle
  --> hle : ∀ z ∈ centredCell e n, |J' n σ τ z| ≤ |J σ τ z|
  have hc := (h.smooth σ τ).continuous.abs
  --> hc : Continuous fun x => |J' n σ τ x|
  have hi := (hJ.integrable σ τ).abs
  --> hi : Integrable (fun a => |J σ τ a|) volume
  rw [integral_region_eq_centredCell he hn hc fun m r => congrArg abs (h.periodic σ τ m r)]
  --> ⊢ ∫ (x : Space) in centredCell e n, |J' n σ τ x| ≤ L
  exact (setIntegral_mono_on (integrableOn_centredCell he hc) hi.integrableOn
    (measurableSet_centredCell he) hle).trans
    ((setIntegral_le_integral hi (.of_forall fun _ => abs_nonneg _)).trans (hL (σ, τ)))

/-- The forces converge along with the Jastrow functions. -/
theorem isForceSequence : IsForceSequence e J' J := by
  refine ⟨hJ.toIsPairFunction, hJ.torus, fun σ τ k => ?_⟩
  --> σ τ : Bool;  k : Fin 3
  --> ⊢ CellTendsto e (fun n => axisDeriv (J' n σ τ) k) (axisDeriv (J σ τ) k) ∧ ∃ B, ∀ᶠ (n : ℕ) in atTop, ∀ z ∈ centredCell e n, ‖axisDeriv (J' n σ τ) k z‖ ≤ B
  obtain ⟨C, hC₀, hC⟩ := (hJ.approximates σ τ).deriv_le k
  --> C : ℝ;  hC₀ : C ≥ 0
  --> hC : ∀ᶠ (n : ℕ) in atTop, ∀ z ∈ centredCell e n, |axisDeriv (J' n σ τ) k z| ≤ |axisDeriv (J σ τ) k z| + |J σ τ z| * C
  obtain ⟨A, hA⟩ := hJ.bounded σ τ
  --> A : ℝ;  hA : ∀ (r : Space), |J σ τ r| ≤ A
  obtain ⟨B, hB⟩ := hJ.bounded_deriv σ τ k
  --> B : ℝ;  hB : ∀ (r : Space), |axisDeriv (J σ τ) k r| ≤ B
  exact ⟨⟨fun x =>
        tendsto_nhds_of_eventually_eq (((hJ.approximates σ τ).eventuallyEq x).mono fun _ h => by
          --> x : Space;  x✝ : ℕ;  h : J' x✝ σ τ =ᶠ[𝓝 x] J σ τ  ⊢ axisDeriv (J' x✝ σ τ) k x = axisDeriv (J σ τ) k x
          rw [axisDeriv, h.fderiv_eq, axisDeriv]), _,
      (hJ.integrable_deriv σ τ k).abs.add ((hJ.integrable σ τ).abs.mul_const C),
      (hJ.torus.mono fun n h => continuous_axisDeriv (h.smooth σ τ) k).and hC⟩, B + A * C,
    hC.mono fun n h z hz =>
      (h z hz).trans (add_le_add (hB z) (mul_le_mul_of_nonneg_right (hA z) hC₀))⟩

end IsJastrowSequence

namespace IsSeaSequence

variable (hK : IsSeaSequence e kF K)
include hK

theorem volume_pos : 0 < cellVolume e := hK.filling.exists.elim fun _ h => h.volume_pos

/-- **The moments on the torus tend to those in infinite volume.** -/
theorem tendsto_spinMoment {u' : ℕ → Space → ℂ} {u : Space → ℂ}
    (h : CellTendsto e (u' · · - 1) (u · - 1)) (s : Bool) (x y : Fin k → Space) :
    Tendsto (fun n => spinMoment e n (K n) s (u' n) x y) atTop (𝓝 (seaMoment (kF s) u x y)) := by
  have he := hK.volume_pos
  --> he : 0 < cellVolume e
  obtain ⟨hlim, G, hG, hle⟩ := h.indicator he
  --> hlim : ∀ (x : Space), Tendsto (fun n => (centredCell e n).indicator (fun x2 => u' n x2 - 1) x) atTop (𝓝 (u x - 1))
  --> G : Space → ℝ;  hG : Integrable G volume
  --> hle : ∀ᶠ (n : ℕ) in atTop, AEStronglyMeasurable ((centredCell e n).indicator fun x2 => u' n x2 - 1) volume ∧ ∀ (x : Space), ‖(centredCell e n).indicator (fun x2 => u' n x2 - 1) x‖ ≤ G x
  obtain ⟨n₀, h₀⟩ := eventually_atTop.1 (hK.filling.and hle)
  --> n₀ : ℕ
  --> h₀ : ∀ (b : ℕ), n₀ ≤ b → IsFilling e b (K b) ∧ AEStronglyMeasurable ((centredCell e b).indicator fun x2 => u' b x2 - 1) volume ∧ ∀ (x : Space), ‖(centredCell e b).indicator (fun x2 => u' b x2 - 1) x‖ ≤ G x
  choose hfill hm hle using fun n => h₀ (n + n₀) (n₀.le_add_left n)
  --> hfill : ∀ (n : ℕ), IsFilling e (n + n₀) (K (n + n₀))
  --> hm : ∀ (n : ℕ), AEStronglyMeasurable ((centredCell e (n + n₀)).indicator fun x2 => u' (n + n₀) x2 - 1) volume
  --> hle : ∀ (n : ℕ) (x : Space), ‖(centredCell e (n + n₀)).indicator (fun x2 => u' (n + n₀) x2 - 1) x‖ ≤ G x
  rw [← tendsto_add_atTop_iff_nat n₀]
  --> ⊢ Tendsto (fun n => spinMoment e (n + n₀) (K (n + n₀)) s (u' (n + n₀)) x y) atTop (𝓝 (seaMoment (kF s) u x y))
  refine ((tendstoOp_mixture (isFrame_fermiVec (kF s)) (fun n => (hfill n).isFrame_spin s)
    (fun x y => ?_) h.integrable hm hG hle
    fun x => (hlim x).comp (tendsto_add_atTop_nat n₀)).tendsto_minorDet x y).congr fun n => ?_
  --> x y : Space
  --> ⊢ Tendsto (fun n => ⟪seaVec e (n + n₀) (K (n + n₀)) (x, s), seaVec e (n + n₀) (K (n + n₀)) (y, s)⟫) atTop (𝓝 ⟪fermiVec (kF s) x, fermiVec (kF s) y⟫)
  · simp only [inner_seaVec he, ite_true, inner_fermiVec]
    --> ⊢ Tendsto (fun n => seaDensityMatrix e (n + n₀) (K (n + n₀) s) (x - y)) atTop (𝓝 ↑(fermiKernel (kF s) (x - y)))
    exact (hK.kernel s _).comp (tendsto_add_atTop_nat n₀)
  --> n : ℕ
  --> ⊢ (minorDet (1 + mixture volume (fun r => seaVec e (n + n₀) (K (n + n₀)) (r, s)) ((centredCell e (n + n₀)).indicator fun x2 => u' (n + n₀) x2 - 1)) (fun j => seaVec e (n + n₀) (K (n + n₀)) (x j, s)) fun j => seaVec e (n + n₀) (K (n + n₀)) (y j, s)) = …
  · rw [spinMoment, frameMoment, mixture_restrict (measurableSet_centredCell he)]

variable (hJ : IsJastrowSequence e J' J) (σ τ : Bool) (d d' : Dipole)
include hJ

/-- The thermodynamic limit of the one-particle density matrix. -/
theorem tendsto_torusGamma₁ :
    Tendsto (fun n => torusGamma₁ e n (K n) (J' n) σ d) atTop (𝓝 (kickedGamma₁ kF J σ d)) := by
  have h (s k) := hK.tendsto_spinMoment (k := k) (hJ.cellTendsto_kick σ s d) s
  --> h : ∀ (s : Bool) (k : ℕ) (x y : Fin k → Space), Tendsto (fun n => spinMoment e n (K n) s (dipoleKick (J' n σ s) d) x y) atTop (𝓝 (seaMoment (kF s) (dipoleKick (J σ s) d) x y))
  refine ((h σ _ ![d.1] ![d.2]).mul (h (!σ) _ ![] ![])).congr' ?_
  --> ⊢ (fun x => spinMoment e x (K x) σ (dipoleKick (J' x σ σ) d) ![d.1] ![d.2] * spinMoment e x (K x) (!σ) (dipoleKick (J' x σ !σ) d) ![] ![]) =ᶠ[atTop] fun n => torusGamma₁ e n (K n) (J' n) σ d
  filter_upwards [hK.filling, hJ.torus] with n hK hJ
  --> n : ℕ;  hK : IsFilling e n (K n);  hJ : IsTorusJastrow e n (J' n)
  --> ⊢ spinMoment e n (K n) σ (dipoleKick (J' n σ σ) d) ![d.1] ![d.2] * spinMoment e n (K n) (!σ) (dipoleKick (J' n σ !σ) d) ![] ![] = torusGamma₁ e n (K n) (J' n) σ d
  have h := (hK.torusMoment_eq_mul (hJ.isTorusField σ d) σ.not_ne_self).1 _ ![d.1] ![d.2]
  --> h : torusMoment e n (K n) (spinKick (J' n) σ d) ((fun x => (x, σ)) ∘ ![d.1]) ((fun x => (x, σ)) ∘ ![d.2]) = spinMoment e n (K n) σ (fun r => spinKick (J' n) σ d (r, σ)) ![d.1] ![d.2] * spinMoment e n (K n) (!σ) (fun r => spinKick (J' n) σ d (r, !σ)) ![] ![]
  simp only [← FinVec.map_eq] at h
  --> h : torusMoment e n (K n) (spinKick (J' n) σ d) (FinVec.map (fun x => (x, σ)) ![d.1]) (FinVec.map (fun x => (x, σ)) ![d.2]) = …
  exact h.symm

/-- The thermodynamic limit of the two-particle density matrix. -/
theorem tendsto_torusGamma₂ :
    Tendsto (fun n => torusGamma₂ e n (K n) (J' n) σ τ d d') atTop
      (𝓝 (kickedGamma₂ kF J σ τ d d')) := by
  have h (s k) := hK.tendsto_spinMoment (k := k) (hJ.cellTendsto_kick₂ σ τ s d d') s
  --> h : ∀ (s : Bool) (k : ℕ) (x y : Fin k → Space), Tendsto (fun n => spinMoment e n (K n) s (fun x2 => dipoleKick (J' n σ s) d x2 * dipoleKick (J' n τ s) d' x2) x y) atTop (𝓝 (seaMoment (kF s) (fun x => dipoleKick (J σ s) d x * dipoleKick (J τ s) d' x) x y))
  refine (hJ.tendsto_cis σ τ _ _).mul ?_
  split_ifs with hσ
  --> hσ : σ = τ
  --> ⊢ Tendsto (fun n => torusMoment e n (K n) (fun z => spinKick (J' n) σ d z * spinKick (J' n) τ d' z) ![(d.1, σ), (d'.1, τ)] ![(d.2, σ), (d'.2, τ)]) atTop (𝓝 (seaMoment (kF σ) ((fun s z => dipoleKick (J σ s) d z * dipoleKick (J τ s) d' z) σ) ![d.1, d'.1] ![d.2, d'.2] * seaDet (kF !σ) ((fun s z => dipoleKick (J σ s) d z * dipoleKick (J τ s) d' z) !σ)))
  · subst hσ
    --> h : ∀ (s : Bool) (k : ℕ) (x y : Fin k → Space), Tendsto (fun n => spinMoment e n (K n) s (fun x2 => dipoleKick (J' n σ s) d x2 * dipoleKick (J' n σ s) d' x2) x y) atTop (𝓝 (seaMoment (kF s) (fun x => dipoleKick (J σ s) d x * dipoleKick (J σ s) d' x) x y))
    --> ⊢ Tendsto (fun n => torusMoment e n (K n) (fun z => spinKick (J' n) σ d z * spinKick (J' n) σ d' z) ![(d.1, σ), (d'.1, σ)] ![(d.2, σ), (d'.2, σ)]) atTop (𝓝 (seaMoment (kF σ) ((fun s z => dipoleKick (J σ s) d z * dipoleKick (J σ s) d' z) σ) ![d.1, d'.1] ![d.2, d'.2] * seaDet (kF !σ) ((fun s z => dipoleKick (J σ s) d z * dipoleKick (J σ s) d' z) !σ)))
    refine ((h σ _ ![d.1, d'.1] ![d.2, d'.2]).mul (h (!σ) _ ![] ![])).congr' ?_
    --> ⊢ (fun x => spinMoment e x (K x) σ (fun x2 => dipoleKick (J' x σ σ) d x2 * dipoleKick (J' x σ σ) d' x2) ![d.1, d'.1] ![d.2, d'.2] * spinMoment e x (K x) (!σ) (fun x2 => dipoleKick (J' x σ !σ) d x2 * dipoleKick (J' x σ !σ) d' x2) ![] ![]) =ᶠ[atTop] fun n => …
    filter_upwards [hK.filling, hJ.torus] with n hK hJ
    --> n : ℕ;  hK : IsFilling e n (K n);  hJ : IsTorusJastrow e n (J' n)
    --> ⊢ spinMoment e n (K n) σ (fun x2 => dipoleKick (J' n σ σ) d x2 * dipoleKick (J' n σ σ) d' x2) ![d.1, d'.1] ![d.2, d'.2] * spinMoment e n (K n) (!σ) (fun x2 => dipoleKick (J' n σ !σ) d x2 * dipoleKick (J' n σ !σ) d' x2) ![] ![] = …
    have h := (hK.torusMoment_eq_mul (hJ.isTorusField_mul σ σ d d') σ.not_ne_self).1 _
      ![d.1, d'.1] ![d.2, d'.2]
    --> h : torusMoment e n (K n) (fun z => spinKick (J' n) σ d z * spinKick (J' n) σ d' z) ((fun x => (x, σ)) ∘ ![d.1, d'.1]) ((fun x => (x, σ)) ∘ ![d.2, d'.2]) = spinMoment e n (K n) σ (fun r => spinKick (J' n) σ d (r, σ) * spinKick (J' n) σ d' (r, σ)) ![d.1, d'.1] ![d.2, d'.2] * spinMoment e n (K n) (!σ) (fun r => spinKick (J' n) σ d (r, !σ) * spinKick (J' n) σ d' (r, !σ)) ![] ![]
    simp only [← FinVec.map_eq] at h
    --> h : torusMoment e n (K n) … (FinVec.map (fun x => (x, σ)) ![d.1, d'.1]) (FinVec.map (fun x => (x, σ)) ![d.2, d'.2]) = …
    exact h.symm
  --> hσ : ¬σ = τ
  --> ⊢ Tendsto (fun n => torusMoment e n (K n) (fun z => spinKick (J' n) σ d z * spinKick (J' n) τ d' z) ![(d.1, σ), (d'.1, τ)] ![(d.2, σ), (d'.2, τ)]) atTop (𝓝 (seaMoment (kF σ) ((fun s z => dipoleKick (J σ s) d z * dipoleKick (J τ s) d' z) σ) ![d.1] ![d.2] * seaMoment (kF τ) ((fun s z => dipoleKick (J σ s) d z * dipoleKick (J τ s) d' z) τ) ![d'.1] ![d'.2]))
  · refine ((h σ _ ![d.1] ![d.2]).mul (h τ _ ![d'.1] ![d'.2])).congr' ?_
    --> ⊢ (fun x => spinMoment e x (K x) σ (fun x2 => dipoleKick (J' x σ σ) d x2 * dipoleKick (J' x τ σ) d' x2) ![d.1] ![d.2] * spinMoment e x (K x) τ (fun x2 => dipoleKick (J' x σ τ) d x2 * dipoleKick (J' x τ τ) d' x2) ![d'.1] ![d'.2]) =ᶠ[atTop] fun n => …
    filter_upwards [hK.filling, hJ.torus] with n hK hJ
    --> n : ℕ;  hK : IsFilling e n (K n);  hJ : IsTorusJastrow e n (J' n)
    --> ⊢ spinMoment e n (K n) σ (fun x2 => dipoleKick (J' n σ σ) d x2 * dipoleKick (J' n τ σ) d' x2) ![d.1] ![d.2] * spinMoment e n (K n) τ (fun x2 => dipoleKick (J' n σ τ) d x2 * dipoleKick (J' n τ τ) d' x2) ![d'.1] ![d'.2] = …
    exact ((hK.torusMoment_eq_mul (hJ.isTorusField_mul σ τ d d') hσ).2 ..).symm

/-- The kicked sea clusters, uniformly in the size of the torus. -/
theorem isClusteredLimit :
    IsClusteredLimit e (fun n => torusConnected e n (K n) (J' n)) (kickedConnected kF J) := by
  obtain ⟨L, hL⟩ := hJ.exists_integral_abs_le hK.volume_pos
  --> L : ℝ;  hL : ∀ᶠ (n : ℕ) in atTop, ∀ (σ τ : Bool), ∫ (r : Space) in region e n, |J' n σ τ r| ≤ L
  obtain ⟨C, hC⟩ := exists_isClustered hK.volume_pos L
  --> C : ℝ
  --> hC : ∀ (n : ℕ) (K : Bool → Finset (Fin 3 → ℤ)) (J : Bool → Bool → Space → ℝ), IsFilling e n K → IsTorusJastrow e n J → (∀ (σ τ : Bool), ∫ (r : Space) in region e n, |J σ τ r| ≤ L) → ∀ (σ τ : Bool), IsClustered (volume.restrict (region e n)) C (torusConnected e n K J σ τ)
  refine ⟨⟨C, ?_⟩, fun σ τ d d' => (hK.tendsto_torusGamma₂ hJ σ τ d d').sub
    ((hK.tendsto_torusGamma₁ hJ σ d).mul (hK.tendsto_torusGamma₁ hJ τ d'))⟩
  --> ⊢ ∀ᶠ (n : ℕ) in atTop, ∀ (σ τ : Bool), IsClustered (volume.restrict (region e n)) C (torusConnected e n (K n) (J' n) σ τ)
  filter_upwards [hK.filling, hJ.torus, hL] with n using hC n _ _

end IsSeaSequence

/-- The bounds on the torus pass to the limit. -/
theorem IsClusteredLimit.exists_isClustered {Γ' : ℕ → Bool → Bool → Dipole → Dipole → ℂ}
    {Γ : Bool → Bool → Dipole → Dipole → ℂ} (h : IsClusteredLimit e Γ' Γ) (he : 0 < cellVolume e)
    (σ τ : Bool) : ∃ C, IsClustered volume C (Γ σ τ) := by
  obtain ⟨C, hC⟩ := h.clustered
  --> C : ℝ
  --> hC : ∀ᶠ (n : ℕ) in atTop, ∀ (σ τ : Bool), IsClustered (volume.restrict (region e n)) C (Γ' n σ τ)
  replace hC := hC.mono fun _ h => h σ τ
  --> hC : ∀ᶠ (x : ℕ) in atTop, IsClustered (volume.restrict (region e x)) C (Γ' x σ τ)
  have hlim := h.tendsto σ τ
  --> hlim : ∀ (d d' : Dipole), Tendsto (fun x => Γ' x σ τ d d') atTop (𝓝 (Γ σ τ d d'))
  generalize Γ σ τ = Γ at hlim ⊢
  --> h : IsClusteredLimit e Γ' Γ✝;  Γ : Dipole → Dipole → ℂ
  --> hlim : ∀ (d d' : Dipole), Tendsto (fun x => Γ' x σ τ d d') atTop (𝓝 (Γ d d'))
  --> ⊢ ∃ C, IsClustered volume C Γ
  have hm := measurable_of_eventually (hC.mono fun _ h => h.measurable) fun p => hlim p.1 p.2
  --> hm : Measurable fun p => Γ p.1 p.2
  have hb (d d') := le_of_tendsto (hlim d d').norm (hC.mono fun _ h => h.norm_le d d')
  --> hb : ∀ (d d' : Dipole), ‖Γ d d'‖ ≤ C
  refine ⟨C, hm, hb, fun d d' => ?_⟩
  --> d d' : Dipole
  --> ⊢ Integrable (fun r => Γ (r - d.1, r - d.2) d') volume ∧ ∫ (r : Space), ‖Γ (r - d.1, r - d.2) d'‖ ∂volume ≤ C
  have hi {Γ : Dipole → Dipole → ℂ} (hm : Measurable fun p : Dipole × Dipole => Γ p.1 p.2)
      (hb : ∀ d d', ‖Γ d d'‖ ≤ C) {s : Set Space} (hs : IsCompact s) :
      Integrable (fun r => Γ (r - d.1, r - d.2) d') (volume.restrict s) :=
    IntegrableOn.of_bound hs.measure_lt_top (Measurable.aestronglyMeasurable (by fun_prop)) C
      (.of_forall fun _ => hb _ _)
  -- On each ball the bound passes to the limit, and then the balls exhaust space.
  have hball (R : ℝ) : ∫ r in Metric.closedBall 0 R, ‖Γ (r - d.1, r - d.2) d'‖ ≤ C := by
    refine le_of_tendsto (tendsto_integral_filter_of_dominated_convergence (fun _ => C)
      (hC.mono fun _ h => (hi h.measurable h.norm_le (isCompact_closedBall 0 R)).1.norm)
      (hC.mono fun _ h => .of_forall fun _ => (norm_norm _).trans_le (h.norm_le _ _))
      (integrableOn_const measure_closedBall_lt_top.ne) (.of_forall fun _ => (hlim _ _).norm)) ?_
    --> ⊢ ∀ᶠ (c : ℕ) in atTop, ∫ (a : Space) in Metric.closedBall 0 R, ‖Γ' c σ τ (a - d.1, a - d.2) d'‖ ≤ C
    filter_upwards [hC, eventually_subset_centredCell e R] with n h hR
    --> n : ℕ;  h : IsClustered (volume.restrict (region e n)) C (Γ' n σ τ)
    --> hR : Metric.closedBall 0 R ⊆ centredCell e n
    --> ⊢ ∫ (a : Space) in Metric.closedBall 0 R, ‖Γ' n σ τ (a - d.1, a - d.2) d'‖ ≤ C
    obtain ⟨a, ha⟩ := exists_integral_centredCell he n fun r => ‖Γ' n σ τ (r - d.1, r - d.2) d'‖
    --> a : Space
    --> ha : ∫ (x : Space) in centredCell e n, ‖Γ' n σ τ (x - d.1, x - d.2) d'‖ = ∫ (x : Space) in region e n, ‖Γ' n σ τ (a + x - d.1, a + x - d.2) d'‖
    refine (setIntegral_mono_set (hi h.measurable h.norm_le (isCompact_edgeBox he _ _)).norm
      (.of_forall fun _ => norm_nonneg _) (.of_forall hR)).trans (ha.trans_le ?_)
    --> ⊢ ∫ (x : Space) in region e n, ‖Γ' n σ τ (a + x - d.1, a + x - d.2) d'‖ ≤ C
    simpa only [sub_sub_eq_add_sub, add_comm a] using (h.integral_le (d.1 - a, d.2 - a) d').2
  have hcov := aecover_closedBall (μ := volume) (x := (0 : Space)) tendsto_id
  --> hcov : AECover volume atTop fun i => Metric.closedBall 0 (id i)
  have h := hcov.integrable_of_integral_norm_bounded C
    (fun R => hi hm hb (isCompact_closedBall 0 R)) (.of_forall hball)
  --> h : Integrable (fun r => Γ (r - d.1, r - d.2) d') volume
  exact ⟨h, le_of_tendsto' (hcov.integral_tendsto_of_countably_generated h.norm) hball⟩

/-! ### The kinetic energy -/

variable (kF) in
/-- The `k`-particle density of the free gas. -/
noncomputable def freeDensity (x : Fin k → Electron) : ℝ :=
  (Matrix.of fun i j =>
    if (x i).2 = (x j).2 then fermiKernel (kF (x i).2) ((x i).1 - (x j).1) else 0).det

/-- For an odd function `a`, the mean of `(∑ⱼ a(zⱼ))²` around an electron of the free gas is given
by `forceVariance`. The terms of the three-particle density that are even in the last electron drop
out. -/
theorem integral_freeDensity_eq_forceVariance {a : Bool → Space → ℝ} (ha : ∀ s, Integrable (a s))
    (hodd : ∀ s r, a s (-r) = -a s r) (σ τ : Bool) (hb : ∃ C, ∀ r, |a τ r| ≤ C) :
    ∫ y, a τ y * (a τ y * freeDensity kF ![(0, σ), (y, τ)] +
        ∑ s, ∫ z, a s z * freeDensity kF ![(0, σ), (y, τ), (z, s)]) =
      forceVariance kF σ τ (a τ) := by
  obtain ⟨P, hP⟩ :
      ∃ P : Bool → BoundedContinuousFunction Space ℝ, ∀ s r, P s r = fermiKernel (kF s) r :=
    ⟨fun s => .ofNormedAddCommGroup _ (continuous_fermiKernel (kF s)) _ (abs_fermiKernel_le _),
      fun _ => congrFun (BoundedContinuousFunction.coe_ofNormedAddCommGroup ..)⟩
  obtain ⟨p, hp⟩ : ∃ p : Bool → BoundedContinuousFunction Space ℝ, ∀ s r,
      p s r = if σ = s then fermiKernel (kF s) r else 0 :=
    ⟨fun s => if σ = s then P s else 0, fun s r => by by_cases h : σ = s <;> simp [h, hP]⟩
  obtain ⟨F, hF⟩ : ∃ F : BoundedContinuousFunction Dipole ℝ, ∀ y z,
      F (y, z) = P τ (y - z) * (2 * p τ y * p τ z - P σ 0 * P τ (y - z)) :=
    let Q := (P τ).compContinuous (.fst - .snd : C(Dipole, Space))
    ⟨Q * ((2 : ℝ) • (p τ).compContinuous .fst * (p τ).compContinuous .snd - P σ 0 • Q),
      fun _ _ => by simp [Q, mul_assoc]⟩
  have hi {f : Space → ℝ} (hf : Integrable f) (G : BoundedContinuousFunction Space ℝ) :=
    hf.mul_bdd G.continuous.aestronglyMeasurable (.of_forall G.norm_coe_le_norm)
  -- Write out the densities of two and three electrons, by Wick's theorem.
  --> hi : ∀ {f : Space → ℝ}, Integrable f volume → ∀ (G : BoundedContinuousFunction Space ℝ), Integrable (fun x => f x * G x) volume
  have h₂ (y) : freeDensity kF ![(0, σ), (y, τ)] = P σ 0 * P τ 0 - p τ y ^ 2 := by
    simp only [freeDensity, Matrix.det_fin_two, Matrix.of_apply, Matrix.cons_val, hp, hP, sub_self,
      sub_zero, zero_sub, fermiKernel_neg, sq]
    --> ⊢ (((if True then fermiKernel (kF σ) 0 else 0) * if True then fermiKernel (kF τ) 0 else 0) - (if σ = τ then fermiKernel (kF σ) y else 0) * if τ = σ then fermiKernel (kF τ) y else 0) = fermiKernel (kF σ) 0 * fermiKernel (kF τ) 0 - (if σ = τ then fermiKernel (kF τ) y else 0) * if σ = τ then fermiKernel (kF τ) y else 0
    cases σ <;> cases τ <;> simp only [reduceIte, reduceCtorEq]
  have h₃ (y z s) : freeDensity kF ![(0, σ), (y, τ), (z, s)] =
      (P σ 0 * P τ 0 - p τ y ^ 2) * P s 0 - P τ 0 * p s z ^ 2 +
        (if s = τ then 1 else 0) * F (y, z) := by
    simp only [freeDensity, Matrix.det_fin_three, Matrix.of_apply, Matrix.cons_val, hF, hp, hP,
      sub_self, sub_zero, zero_sub, fermiKernel_neg, fermiKernel_sub_comm _ z y]
    cases σ <;> cases τ <;> cases s <;> simp only [reduceIte, reduceCtorEq] <;> ring
  -- Integrate out the third electron.
  have hinner (y s) (b c d : ℝ) :
      ∫ z, a s z * (b - c * p s z ^ 2 + d * F (y, z)) = d * ∫ z, a s z * F (y, z) := by
    simp only [mul_add, mul_left_comm _ d]
    --> ⊢ ∫ (z : Space), a s z * (b - c * (p s) z ^ 2) + d * (a s z * F (y, z)) = d * ∫ (z : Space), a s z * F (y, z)
    rw [integral_add, integral_const_mul, add_eq_right, ← self_eq_neg, ← integral_neg,
      ← integral_neg_eq_self]
    --> ⊢ ∫ (x : Space), a s (-x) * (b - c * (p s) (-x) ^ 2) = ∫ (a_1 : Space), -(a s a_1 * (b - c * (p s) a_1 ^ 2))
    · simp only [hodd, hp, fermiKernel_neg, neg_mul]
    --> ⊢ Integrable (fun z => a s z * (b - c * (p s) z ^ 2)) volume
    · exact (((ha s).mul_const b).sub' ((hi (hi (ha s) (p s)) (p s)).mul_const c)).congr
        (.of_forall fun _ => by ring)
    --> ⊢ Integrable (fun z => d * (a s z * F (y, z))) volume
    · simpa using (hi (ha s) (F.compContinuous ⟨_, .prodMk_right y⟩)).const_mul d
  simp only [h₂, h₃, hinner]
  --> ⊢ ∫ (y : Space), a τ y * (a τ y * ((P σ) 0 * (P τ) 0 - (p τ) y ^ 2) + ∑ x, (if x = τ then 1 else 0) * ∫ (z : Space), a x z * F (y, z)) = forceVariance kF σ τ (a τ)
  simp only [boole_mul, Fintype.sum_ite_eq', mul_add, ← mul_assoc (a τ _) (a τ _)]
  --> ⊢ ∫ (y : Space), a τ y * a τ y * ((P σ) 0 * (P τ) 0 - (p τ) y ^ 2) + a τ y * ∫ (z : Space), a τ z * F (y, z) = forceVariance kF σ τ (a τ)
  rw [integral_add]
  --> ⊢ (∫ (a_1 : Space), a τ a_1 * a τ a_1 * ((P σ) 0 * (P τ) 0 - (p τ) a_1 ^ 2)) + ∫ (a_1 : Space), a τ a_1 * ∫ (z : Space), a τ z * F (a_1, z) = forceVariance kF σ τ (a τ)
  · simp only [forceVariance, hF, hp, hP, sq]
  --> ⊢ Integrable (fun y => a τ y * a τ y * ((P σ) 0 * (P τ) 0 - (p τ) y ^ 2)) volume
  · obtain ⟨C, hC⟩ := hb
    --> C : ℝ;  hC : ∀ (r : Space), |a τ r| ≤ C
    have h := (ha τ).mul_bdd (ha τ).1 (.of_forall hC)
    --> h : Integrable (fun x => a τ x * a τ x) volume
    simpa only [mul_sub, sq, mul_assoc] using
      (h.mul_const (P σ 0 * P τ 0)).sub' (hi (hi h (p τ)) (p τ))
  --> ⊢ Integrable (fun y => a τ y * ∫ (z : Space), a τ z * F (y, z)) volume
  · simpa only [mul_assoc, integral_const_mul] using (((ha τ).mul_prod (ha τ)).mul_bdd
      F.continuous.aestronglyMeasurable (.of_forall F.norm_coe_le_norm)).integral_prod_left

/-- The joint density of `k` electrons on the torus tends to that of the infinite sea. -/
theorem IsSeaSequence.tendsto_torusDensity (hK : IsSeaSequence e kF K) (x : Fin k → Electron) :
    Tendsto (fun n => torusDensity e n (K n) x) atTop (𝓝 (freeDensity kF x)) := by
  rw [← Complex.ofReal_re (freeDensity kF x), freeDensity, ← Complex.ofRealHom_eq_coe,
    RingHom.map_det]
  --> ⊢ Tendsto (fun n => torusDensity e n (K n) x) atTop (𝓝 (Complex.ofRealHom.mapMatrix (Matrix.of fun i j => if (x i).2 = (x j).2 then fermiKernel (kF (x i).2) ((x i).1 - (x j).1) else 0)).det.re)
  refine (Complex.continuous_re.tendsto _).comp <|
    .congr' (hK.filling.mono fun _ h => (h.torusMoment_one x x).symm) <|
    (continuous_id.matrix_det.tendsto _).comp <|
    tendsto_pi_nhds.2 fun i => tendsto_pi_nhds.2 fun j => ?_
  --> i j : Fin k
  --> ⊢ Tendsto (fun i_1 => Matrix.of (fun i j => ⟪seaVec e i_1 (K i_1) (x i), seaVec e i_1 (K i_1) (x j)⟫) i j) atTop (𝓝 (Complex.ofRealHom.mapMatrix … i j))
  simp only [RingHom.mapMatrix_apply, Matrix.map_apply, Matrix.of_apply, inner_seaVec hK.volume_pos]
  --> ⊢ Tendsto (fun i_1 => if (x i).2 = (x j).2 then seaDensityMatrix e i_1 (K i_1 (x i).2) ((x i).1 - (x j).1) else 0) atTop (𝓝 (Complex.ofRealHom (if (x i).2 = (x j).2 then … else 0)))
  split_ifs
  --> h✝ : (x i).2 = (x j).2
  --> ⊢ Tendsto (fun i_1 => …) atTop (𝓝 (Complex.ofRealHom (fermiKernel (kF (x i).2) ((x i).1 - (x j).1))))
  exacts [hK.kernel _ _, tendsto_const_nhds]

/-- The thermodynamic limit of the mean square force on an electron. -/
theorem IsSeaSequence.tendsto_torusForce (hK : IsSeaSequence e kF K) (hJ : IsForceSequence e J' J)
    (σ : Bool) (k : Fin 3) :
    Tendsto (fun n => torusForce e n (K n) (0, σ) fun z => axisDeriv (J' n σ z.2) k z.1) atTop
      (𝓝 (∑ τ, forceVariance kF σ τ (axisDeriv (J σ τ) k))) := by
  have he := hK.volume_pos
  --> he : 0 < cellVolume e
  choose ha B hB using fun τ => hJ.force σ τ k
  --> ha : ∀ (τ : Bool), CellTendsto e (fun n => axisDeriv (J' n σ τ) k) (axisDeriv (J σ τ) k)
  --> B : Bool → ℝ
  --> hB : ∀ (τ : Bool), ∀ᶠ (n : ℕ) in atTop, ∀ z ∈ centredCell e n, ‖axisDeriv (J' n σ τ) k z‖ ≤ B τ
  choose L hL using fun τ => (ha τ).exists_integral_norm_le he
  --> L : Bool → ℝ
  --> hL : ∀ (τ : Bool), ∀ᶠ (n : ℕ) in atTop, ∫ (x : Space) in centredCell e n, ‖axisDeriv (J' n σ τ) k x‖ ≤ L τ
  obtain ⟨D, hD⟩ : ∃ D : ℕ → ℝ, ∀ {n k},
      IsFilling e n (K n) → ∀ x : Fin k → Electron, ‖torusDensity e n (K n) x‖ ≤ D k :=
    ⟨_, fun h => h.norm_torusDensity_le⟩
  have hn := hK.filling.and (hJ.torus.mono fun _ h => h.isTorusField_axisDeriv σ k)
  --> hn : ∀ᶠ (x : ℕ) in atTop, IsFilling e x (K x) ∧ IsTorusField e x fun z => axisDeriv (J' x σ z.2) k z.1
  refine .congr'
    (hn.mono fun n h => (h.1.integral_eq_sum (h.2.mul (h.1.isTorusField_force₂ h.2 (0, σ)))).symm)
    (tendsto_finsetSum _ fun τ _ => ?_)
  --> τ : Bool;  x✝ : τ ∈ Finset.univ
  --> ⊢ Tendsto (fun n => ∫ (r : Space) in centredCell e n, axisDeriv (J' n σ (r, τ).2) k (r, τ).1 * (axisDeriv (J' n σ (r, τ).2) k (r, τ).1 * torusDensity e n (K n) ![(0, σ), (r, τ)] + ∫ (z : Electron), axisDeriv (J' n σ z.2) k z.1 * torusDensity e n (K n) ![(0, σ), (r, τ), z] ∂electronMeasure (region e n))) atTop (𝓝 (forceVariance kF σ τ (axisDeriv (J σ τ) k)))
  rw [← integral_freeDensity_eq_forceVariance (fun s => (ha s).integrable)
    (fun s => axisDeriv_neg (hJ.even σ s) k) σ τ ⟨B τ,
      fun r => le_of_tendsto ((ha τ).tendsto r).norm
        (((hB τ).and (eventually_mem_centredCell e r)).mono fun _ h => h.1 r h.2)⟩]
  -- The forces are integrable and the densities bounded, so pass to the limit in each integral.
  --> ⊢ Tendsto … atTop (𝓝 (∫ (y : Space), axisDeriv (J σ τ) k y * (axisDeriv (J σ τ) k y * freeDensity kF ![(0, σ), (y, τ)] + ∑ s, ∫ (z : Space), axisDeriv (J σ s) k z * freeDensity kF ![(0, σ), (y, τ), (z, s)])))
  refine (ha τ).tendsto_integral_mul (C := B τ * D 2 + ∑ s, L s * D 3) he
    (fun y => (((ha τ).tendsto y).mul (hK.tendsto_torusDensity _)).add ?_) ?_
  --> y : Space
  --> ⊢ Tendsto (fun x => ∫ (z : Electron), axisDeriv (J' x σ z.2) k z.1 * torusDensity e x (K x) ![(0, σ), (y, τ), z] ∂electronMeasure (region e x)) atTop (𝓝 (∑ s, …))
  · refine .congr' (hn.mono fun n h => (h.1.integral_eq_sum (h.1.isTorusField_force₃ h.2 _ _)).symm)
      (tendsto_finsetSum _ fun s _ => ?_)
    --> s : Bool;  x✝ : s ∈ Finset.univ
    --> ⊢ Tendsto (fun n => ∫ (r : Space) in centredCell e n, axisDeriv (J' n σ (r, s).2) k (r, s).1 * torusDensity e n (K n) ![(0, σ), (y, τ), (r, s)]) atTop (𝓝 (∫ (z : Space), …))
    exact (ha s).tendsto_integral_mul he (fun _ => hK.tendsto_torusDensity _) (hK.filling.mono
      fun n h => ⟨h.continuous_torusDensity.comp' (by fun_prop), fun _ _ => hD h _⟩)
  --> ⊢ ∀ᶠ (n : ℕ) in atTop, (Continuous fun r => … + …) ∧ ∀ x ∈ centredCell e n, ‖axisDeriv (J' n σ (x, τ).2) k (x, τ).1 * torusDensity e n (K n) ![(0, σ), (x, τ)] + ∫ (z : Electron), axisDeriv (J' n σ z.2) k z.1 * torusDensity e n (K n) ![(0, σ), (x, τ), z] ∂electronMeasure (region e n)‖ ≤ B τ * D 2 + ∑ s, L s * D 3
  · filter_upwards [hn, hB τ, eventually_all.2 hL] with n ⟨hK, ha⟩ hB hL
    --> n : ℕ;  hK : IsFilling e n (K n);  ha : IsTorusField e n fun z => axisDeriv (J' n σ z.2) k z.1
    --> hB : ∀ z ∈ centredCell e n, ‖axisDeriv (J' n σ τ) k z‖ ≤ B τ
    --> hL : ∀ (i : Bool), ∫ (x : Space) in centredCell e n, ‖axisDeriv (J' n σ i) k x‖ ≤ L i
    --> ⊢ (Continuous fun r => axisDeriv (J' n σ τ) k r * … + …) ∧ ∀ x ∈ centredCell e n, ‖axisDeriv (J' n σ τ) k x * … + …‖ ≤ B τ * D 2 + ∑ s, L s * D 3
    refine ⟨(hK.isTorusField_force₂ ha _).continuous.comp' (.prodMk_left τ),
      fun y hy => norm_add_le_of_le (norm_mul_le_of_le (hB y hy) (hD hK _)) ?_⟩
    --> y : Space;  hy : y ∈ centredCell e n
    --> ⊢ ‖∫ (z : Electron), axisDeriv (J' n σ z.2) k z.1 * torusDensity e n (K n) ![(0, σ), (y, τ), z] ∂electronMeasure (region e n)‖ ≤ ∑ s, L s * D 3
    rw [hK.integral_eq_sum (hK.isTorusField_force₃ ha _ _)]
    --> ⊢ ‖∑ s, ∫ (r : Space) in centredCell e n, axisDeriv (J' n σ (r, s).2) k (r, s).1 * torusDensity e n (K n) ![(0, σ), (y, τ), (r, s)]‖ ≤ ∑ s, L s * D 3
    refine norm_sum_le_of_le _ fun s _ => (norm_integral_le_of_norm_le
      ((integrableOn_centredCell he (ha.continuous.comp' (.prodMk_left s))).norm.mul_const (D 3))
      (.of_forall fun _ => norm_mul_le_of_le le_rfl (hD hK _))).trans ?_
    --> s : Bool;  x✝ : s ∈ Finset.univ
    --> ⊢ ∫ (x : Space) in centredCell e n, ‖axisDeriv (J' n σ (x, s).2) k (x, s).1‖ * D 3 ≤ L s * D 3
    rw [integral_mul_const]
    --> ⊢ (∫ (a : Space) in centredCell e n, ‖axisDeriv (J' n σ (a, s).2) k (a, s).1‖) * D 3 ≤ L s * D 3
    exact mul_le_mul_of_nonneg_right (hL s) ((norm_nonneg _).trans (hD hK default))

end Jellium.Kick

end Jellium.Upper.Kick.Limit

section Jellium.Upper.Kick.Energy

/-!
# The energy of the kicked Fermi sea is an upper bound

This file removes the torus. What remains is to bound the infinite-volume quantities `kickedKinetic`
and `kickedPotential` of `State.lean`.

On every torus, the kicked sea is a periodic state with a known kinetic energy and
exchange-correlation hole. These converge, and both the values and the absolute charges of the holes
stay bounded. That is all that `Upper/Tiling.lean` needs to make trial states for the finite system.

## Main statements

* `not_isLowerBound_kicked_polarised`, for any Fermi momenta and any unit of length.
* `not_isLowerBound_kicked`, for the unpolarised gas with `kF = 1`.
-/

open MeasureTheory Filter Topology Jellium.Math
open scoped Shortcuts Real Pointwise

namespace Jellium.Kick

variable {e : Fin 3 → Space} {M : Bool → ℕ → ℕ} {kF : Bool → ℝ} {J : Bool → Bool → Space → ℝ}
  {W : Bool → Weight Space} {K : ℕ → Bool → Finset (Fin 3 → ℤ)} {b c : ℝ}
  {J' : ℕ → Bool → Bool → Space → ℝ}

/-- `M s n` of the `n ^ 3` electrons have spin `s`, which gives the Fermi momentum `kF s`. -/
structure IsPolarisation (e : Fin 3 → Space) (M : Bool → ℕ → ℕ) (kF : Bool → ℝ) : Prop where
  volume_pos : 0 < cellVolume e
  nonneg : ∀ s, 0 ≤ kF s
  sum_eq : ∀ᶠ n in atTop, ∑ s, M s n = n ^ 3
  tendsto : ∀ s,
    Tendsto (fun n => M s n / (n ^ 3 * cellVolume e)) atTop (𝓝 (kF s ^ 3 / (6 * π ^ 2)))

namespace IsPolarisation

variable (hM : IsPolarisation e M kF)
include hM

theorem exists_seas :
    ∃ K : ℕ → Bool → Finset (Fin 3 → ℤ), ∀ᶠ n in atTop, ∀ s,
      IsFermiSea (torusMomentum e n) (K n s) ∧ (K n s).card = M s n := by
  choose! K hK using fun n (hn : 0 < n) s => exists_isFermiSea hM.volume_pos hn (M s n)
  --> K : ℕ → Bool → Finset (Fin 3 → ℤ)
  --> hK : ∀ (n : ℕ), 0 < n → ∀ (s : Bool), IsFermiSea (⇑(torusMomentum e n)) (K n s) ∧ (K n s).card = M s n
  exact ⟨K, (eventually_gt_atTop 0).mono hK⟩

section Seas

variable (hK : ∀ᶠ n in atTop, ∀ s, IsFermiSea (torusMomentum e n) (K n s) ∧ (K n s).card = M s n)
include hK

/-- The lowest momenta of larger and larger tori fill the Fermi ball. -/
theorem fillsBall (s : Bool) : FillsBall (fun n => torusMomentum e n) (K · s) (kF s) :=
  fillsBall_of_isFermiSea hM.volume_pos tendsto_id (hM.nonneg s) (hK.mono fun _ h => (h s).1)
    ((hM.tendsto s).congr' (hK.mono fun _ h => by simp only [h s, id]))

/-- The lowest momenta on the tori approximate the Fermi seas. -/
theorem isSeaSequence : IsSeaSequence e kF K where
  filling := by
    --> ⊢ ∀ᶠ (n : ℕ) in atTop, IsFilling e n (K n)
    filter_upwards [hK, hM.sum_eq, eventually_gt_atTop 0] with n hK h hn
    --> n : ℕ;  hK : ∀ (s : Bool), IsFermiSea (⇑(torusMomentum e n)) (K n s) ∧ (K n s).card = M s n
    --> h : ∑ s, M s n = n ^ 3;  hn : 0 < n
    exact ⟨hM.volume_pos, hn, by simp only [hK, h]⟩
  kernel s r := ofReal_fermiKernel (kF s) r ▸
    (hM.fillsBall hK s).tendsto_seaDensityMatrix hM.volume_pos tendsto_id r

end Seas

/-- We can choose Fermi seas on all large tori, such that bounds on their kinetic energies after the
kick tend to the value in infinite volume. -/
theorem exists_torusKinetic_le (hJ : IsForceSequence e J' J) :
    ∃ K t, IsSeaSequence e kF K ∧
      Tendsto t atTop (𝓝 (cellVolume e * (∑ s, kF s ^ 5 / (20 * π ^ 2) + kickedKinetic kF J))) ∧
      ∀ᶠ n in atTop, (K n true).card = M true n ∧
        ∃ (N : ℕ) (q : Fin (N + 2) ≃ Σ s, K n s),
          torusKinetic e n (kicked (J' n) (seaState e n q)) ≤ t n := by
  obtain ⟨K, hK⟩ := hM.exists_seas
  --> K : ℕ → Bool → Finset (Fin 3 → ℤ)
  --> hK : ∀ᶠ (n : ℕ) in atTop, ∀ (s : Bool), IsFermiSea (⇑(torusMomentum e n)) (K n s) ∧ (K n s).card = M s n
  obtain ⟨K', hstate⟩ :=
    ((hJ.torus.and ((hM.isSeaSequence hK).filling.and (eventually_ge_atTop 2))).mono
      fun n h => h.1.exists_torusKinetic_le h.2.1 h.2.2).choice
  -- The bound may need the reversed momenta, but those form a Fermi sea too.
  --> K' : ℕ → Bool → Finset (Fin 3 → ℤ)
  --> hstate : ∀ᶠ (x : ℕ) in atTop, (K' x = K x ∨ K' x = fun s => -K x s) ∧ ∃ M q, torusKinetic e x (kicked (J' x) (seaState e x q)) ≤ cellVolume e * (∑ s, (↑x ^ 3 * cellVolume e)⁻¹ • ∑ j ∈ K x s, ‖(torusMomentum e x) j‖ ^ 2 / 2 + (∑ k, ∑ σ, torusForce e x (K x) (0, σ) fun z => axisDeriv (J' x σ z.2) k z.1) / 2)
  have hK' : ∀ᶠ n in atTop, ∀ s,
      IsFermiSea (torusMomentum e n) (K' n s) ∧ (K' n s).card = M s n := by
    filter_upwards [hK, hstate] with n hK ⟨h, _⟩ s
    --> n : ℕ;  hK : ∀ (s : Bool), IsFermiSea (⇑(torusMomentum e n)) (K n s) ∧ (K n s).card = M s n
    --> h : K' n = K n ∨ K' n = fun s => -K n s
    --> right✝ : ∃ M q, torusKinetic e n (kicked (J' n) (seaState e n q)) ≤ cellVolume e * (∑ s, (↑n ^ 3 * cellVolume e)⁻¹ • ∑ j ∈ K n s, ‖(torusMomentum e n) j‖ ^ 2 / 2 + (∑ k, ∑ σ, torusForce e n (K n) (0, σ) fun z => axisDeriv (J' n σ z.2) k z.1) / 2)
    --> s : Bool
    rcases h with h | h <;> rw [h]
    --> h : K' n = K n  ⊢ IsFermiSea (⇑(torusMomentum e n)) (K n s) ∧ (K n s).card = M s n
    · exact hK s
    --> h : K' n = fun s => -K n s
    --> ⊢ IsFermiSea (⇑(torusMomentum e n)) ((fun s => -K n s) s) ∧ ((fun s => -K n s) s).card = M s n
    · refine ⟨fun i hi j hj => ?_, (Finset.card_neg _).trans (hK s).2⟩
      --> i : Fin 3 → ℤ;  hi : i ∈ (fun s => -K n s) s;  j : Fin 3 → ℤ;  hj : j ∉ (fun s => -K n s) s
      --> ⊢ ‖(torusMomentum e n) i‖ ≤ ‖(torusMomentum e n) j‖
      rw [Finset.mem_neg'] at hi hj
      --> hi : -i ∈ K n s;  hj : -j ∉ K n s
      simpa only [map_neg, norm_neg] using (hK s).1 _ hi _ hj
  have ht₀ (s) := (hM.fillsBall hK s).tendsto_sum_torusMomentum hM.volume_pos tendsto_id
    ((continuous_norm.fun_pow 2).div_const 2)
  --> ht₀ : ∀ (s : Bool), Tendsto (fun m => (↑(id m) ^ 3 * cellVolume e)⁻¹ • ∑ j ∈ K m s, ‖(torusMomentum e (id m)) j‖ ^ 2 / 2) atTop (𝓝 (((2 * π) ^ 3)⁻¹ • ∫ (k : Space) in Metric.ball 0 (kF s), ‖k‖ ^ 2 / 2))
  simp only [integral_ball_kinetic (hM.nonneg _)] at ht₀
  --> ht₀ : ∀ (s : Bool), Tendsto … atTop (𝓝 (kF s ^ 5 / (20 * π ^ 2)))
  exact ⟨K', _, hM.isSeaSequence hK',
    ((tendsto_finsetSum _ fun s _ => ht₀ s).add
      ((tendsto_finsetSum _ fun k _ => tendsto_finsetSum _ fun σ _ =>
        (hM.isSeaSequence hK).tendsto_torusForce hJ σ k).div_const 2)).const_mul _,
    (hK'.and hstate).mono fun _ h => ⟨(h.1 true).2, h.2.2⟩⟩

variable (hJ : IsJastrow J)
include hJ

/-- The connected density matrix is measurable, bounded, and integrable in the separation. -/
theorem exists_isClustered (σ τ : Bool) : ∃ C, IsClustered volume C (kickedConnected kF J σ τ) := by
  obtain ⟨K, hK⟩ := hM.exists_seas
  --> K : ℕ → Bool → Finset (Fin 3 → ℤ)
  --> hK : ∀ᶠ (n : ℕ) in atTop, ∀ (s : Bool), IsFermiSea (⇑(torusMomentum e n)) (K n s) ∧ (K n s).card = M s n
  obtain ⟨J', hJ'⟩ := hJ.exists_sequence hM.volume_pos
  --> J' : ℕ → Bool → Bool → Space → ℝ;  hJ' : IsJastrowSequence e J' J
  exact ((hM.isSeaSequence hK).isClusteredLimit hJ').exists_isClustered hM.volume_pos σ τ

end IsPolarisation

namespace IsClusteredLimit

variable {Γ' : ℕ → Bool → Bool → Dipole → Dipole → ℂ} {Γ : Bool → Bool → Dipole → Dipole → ℂ}
  {up : ℕ → ℕ} {t' : ℕ → ℝ} {t : ℝ}

/-- Clustering bounds the charge of the holes uniformly, which is what the passage to the infinite
system needs. -/
theorem isPeriodicLimit (h : IsClusteredLimit e Γ' Γ) (he : 0 < cellVolume e)
    (ht : Tendsto t' atTop (𝓝 t))
    (hstate : ∀ᶠ n in atTop, HasPeriodicState e n (up n) (t' n) (smearedHole e W (Γ' n))) :
    IsPeriodicLimit e up t (smearedHole e W Γ) := by
  obtain ⟨C, hC⟩ := h.clustered
  -- The holes converge pointwise, by bounded convergence against the weights.
  --> C : ℝ
  --> hC : ∀ᶠ (n : ℕ) in atTop, ∀ (σ τ : Bool), IsClustered (volume.restrict (region e n)) C (Γ' n σ τ)
  have hh (σ τ r) : Tendsto (fun n => smear (W σ) (W τ) (Γ' n σ τ) r) atTop
      (𝓝 (smear (W σ) (W τ) (Γ σ τ) r)) :=
    Weight.tendsto_avg _
      (hC.mono fun _ h => ⟨by have := (h σ τ).measurable; fun_prop, fun _ => (h σ τ).norm_le _ _⟩)
      fun _ => h.tendsto σ τ _ _
  refine ⟨_, fun n => smearedHole e W (Γ' n),
    cellVolume e * ∑ p : Bool × Bool, ((W p.1).pair.prod (W p.2).pair).mass * C, ht,
    fun r => (tendsto_finsetSum _ fun σ _ => tendsto_finsetSum _ fun τ _ =>
      (Complex.continuous_re.tendsto _).comp (hh σ τ r)).const_mul _, ?_⟩
  --> ⊢ ∀ᶠ (n : ℕ) in atTop, HasPeriodicState e n (up n) (t' n) ((fun n => smearedHole e W (Γ' n)) n) ∧ (∀ (r : Space), (fun n => smearedHole e W (Γ' n)) n r ≤ cellVolume e * ∑ p, ((W p.1).pair.prod (W p.2).pair).mass * C) ∧ ∫ (r : Space) in region e n, max ((fun n => smearedHole e W (Γ' n)) n r) 0 ≤ cellVolume e * ∑ p, ((W p.1).pair.prod (W p.2).pair).mass * C
  filter_upwards [hstate, hC] with n hstate hC
  --> n : ℕ;  hstate : HasPeriodicState e n (up n) (t' n) (smearedHole e W (Γ' n))
  --> hC : ∀ (σ τ : Bool), IsClustered (volume.restrict (region e n)) C (Γ' n σ τ)
  --> ⊢ HasPeriodicState e n (up n) (t' n) (smearedHole e W (Γ' n)) ∧ (∀ (r : Space), smearedHole e W (Γ' n) r ≤ …) ∧ ∫ (r : Space) in region e n, max (smearedHole e W (Γ' n) r) 0 ≤ …
  refine ⟨hstate, ?_⟩
  --> ⊢ (∀ (r : Space), smearedHole e W (Γ' n) r ≤ cellVolume e * ∑ p, ((W p.1).pair.prod (W p.2).pair).mass * C) ∧ ∫ (r : Space) in region e n, max (smearedHole e W (Γ' n) r) 0 ≤ cellVolume e * ∑ p, ((W p.1).pair.prod (W p.2).pair).mass * C
  simp only [smearedHole, ← Fintype.sum_prod_type']
  --> ⊢ (∀ (r : Space), cellVolume e * ∑ x, (smear (W x.1) (W x.2) (Γ' n x.1 x.2) r).re ≤ …) ∧ ∫ (r : Space) in region e n, max (cellVolume e * ∑ x, (smear (W x.1) (W x.2) (Γ' n x.1 x.2) r).re) 0 ≤ …
  have hsum {f g : Bool × Bool → ℝ} (h : ∀ p, f p ≤ g p) :=
    mul_le_mul_of_nonneg_left (Finset.univ.sum_le_sum fun p _ => h p) he.le
  -- Their values and their integrals grow at most by the total variations of the weights.
  --> hsum : ∀ {f g : Bool × Bool → ℝ}, (∀ (p : Bool × Bool), f p ≤ g p) → cellVolume e * ∑ i, f i ≤ cellVolume e * ∑ i, g i
  choose hi hle using fun p : Bool × Bool => (hC p.1 p.2).integral_norm_smear_le (W p.1) (W p.2)
  --> hi : ∀ (p : Bool × Bool), Integrable (smear (W p.1) (W p.2) (Γ' n p.1 p.2)) (volume.restrict (region e n))
  --> hle : ∀ (p : Bool × Bool), ∫ (r : Space) in region e n, ‖smear (W p.1) (W p.2) (Γ' n p.1 p.2) r‖ ∂volume ≤ ((W p.1).pair.prod (W p.2).pair).mass * C
  refine ⟨fun r => hsum fun p =>
      (Complex.re_le_norm _).trans (Weight.norm_avg_le _ fun _ => (hC _ _).norm_le _ _),
    (hsum hle).trans' ?_⟩
  --> ⊢ … ≤ cellVolume e * ∑ i, ∫ (r : Space) in region e n, ‖smear (W i.1) (W i.2) (Γ' n i.1 i.2) r‖ ∂volume
  rw [← integral_finsetSum _ fun p _ => (hi p).norm, ← integral_const_mul]
  --> ⊢ … ≤ ∫ (a : Space) in region e n, cellVolume e * ∑ i, ‖smear (W i.1) (W i.2) (Γ' n i.1 i.2) a‖ ∂volume
  exact integral_mono_of_nonneg (.of_forall fun _ => le_max_right _ _)
    ((integrable_finsetSum _ fun p _ => (hi p).norm).const_mul _)
    (.of_forall fun r => max_le (hsum fun _ => Complex.re_le_norm _) (by positivity))

/-- Periodic states whose holes come from clustered density matrices give an upper bound. -/
theorem not_isLowerBound (h : IsClusteredLimit (c • e) Γ' Γ) (hc : 0 < c)
    (he : 0 < cellVolume (c • e)) (ht : Tendsto t' atTop (𝓝 t))
    (hstate : ∀ᶠ n in atTop,
      HasPeriodicState (c • e) n (up n) (t' n) (smearedHole (c • e) W (Γ' n)))
    (hb : c ^ 2 * t +
      c * cellVolume (c • e) * ∑ σ, ∑ τ, (∫ r, smear (W σ) (W τ) (Γ σ τ) r / ‖r‖).re / 2 < b) :
    ¬IsLowerBound e up b := by
  choose C hC using h.exists_isClustered he
  --> C : Bool → Bool → ℝ;  hC : ∀ (σ τ : Bool), IsClustered volume (C σ τ) (Γ σ τ)
  have hi (p : Bool × Bool) := ((hC p.1 p.2).integral_smear_div_norm (W p.1) (W p.2)).1
  --> hi : ∀ (p : Bool × Bool), Integrable (fun r => smear (W p.1) (W p.2) (Γ p.1 p.2) r / ↑‖r‖) volume
  refine (h.isPeriodicLimit he ht hstate).not_isLowerBound hc
      (pos_of_mul_pos_right (cellVolume_smul hc ▸ he) (by positivity)) ?_ (hb.trans_eq' ?_) <;>
    simp only [smearedHole, ← Fintype.sum_prod_type', mul_div_assoc, Finset.sum_div,
      ← Complex.div_ofReal_re _ ‖_‖, integral_const_mul]
  --> ⊢ Integrable (fun r => cellVolume (c • e) * ∑ x, (smear (W x.1) (W x.2) (Γ x.1 x.2) r / ↑‖r‖).re) volume
  · exact (integrable_finsetSum _ fun p _ => (hi p).re).const_mul _
  --> ⊢ c ^ 2 * t + c * cellVolume (c • e) * ∑ x, (∫ (r : Space), smear (W x.1) (W x.2) (Γ x.1 x.2) r / ↑‖r‖).re / 2 = c ^ 2 * t + c * (cellVolume (c • e) * ((∫ (a : Space), ∑ x, (smear (W x.1) (W x.2) (Γ x.1 x.2) a / ↑‖a‖).re) / 2))
  · simp only [← RCLike.re_to_complex, integral_finsetSum _ fun p _ => (hi p).re,
      integral_re (hi _), ← Finset.sum_div]
    --> ⊢ c ^ 2 * t + c * cellVolume (c • e) * ((∑ i, RCLike.re (∫ (r : Space), smear (W i.1) (W i.2) (Γ i.1 i.2) r / ↑‖r‖)) / 2) = c ^ 2 * t + c * (cellVolume (c • e) * ((∑ x, RCLike.re (∫ (x_1 : Space), smear (W x.1) (W x.2) (Γ x.1 x.2) x_1 / ↑‖x_1‖)) / 2))
    ring

end IsClusteredLimit

/-- **The kicked sea is a periodic state.** -/
theorem IsTorusJastrow.hasPeriodicState {n N : ℕ} {K : Bool → Finset (Fin 3 → ℤ)} {t : ℝ}
    (hJ : IsTorusJastrow e n J) (hK : IsFilling e n K) (hW : ∀ σ, (W σ).IsUnitary)
    (q : Fin (N + 2) ≃ Σ s, K s) (ht : torusKinetic e n (kicked J (seaState e n q)) ≤ t) :
    HasPeriodicState e n (K true).card t (smearedHole e W (torusConnected e n K J)) := by
  have ⟨he, hn, _⟩ := hK
  --> he : 0 < cellVolume e;  hn : 0 < n;  card✝ : ∑ s, (K s).card = n ^ 3
  obtain ⟨_, hD⟩ := hK.isPeriodicState q
  --> w✝ : Space → ℝ;  hD : IsPeriodicState e n (K true).card (seaState e n q) w✝
  have hΦ := hJ.isFermionic_kicked hD.1
  --> hΦ : IsFermionic (K true).card (kicked J (seaState e n q))
  have hp := hJ.periodic_kicked hD.periodic
  --> hp : ∀ (σ : Fin (N + 2) → Bool), IsMultiPeriodic e n fun x => kicked J (seaState e n q) (withSpin σ x)
  have hF := isTorusFunction_of_periodic he hn (fun σ => (hΦ.smooth σ).continuous) hp
  --> hF : IsTorusFunction e n (kicked J (seaState e n q))
  refine IsPeriodicState.hasPeriodicState
    ⟨isFermionic_convolve he hn hΦ hp W, hD.card, (hF.convolve W).periodic, ?_, fun x y => ?_⟩ he
    ((torusKinetic_convolve he hn hΦ hp hW).trans_le ht)
  --> ⊢ ∫ (z : Fin (N + 2) → Electron), ‖convolve W (kicked J (seaState e n q)) z‖ ^ 2 ∂configMeasure (region e n) = 1
  · simpa only [torusInner_self, Complex.ofReal_inj, kicked, norm_mul, norm_cis, one_mul,
        hD.normalised] using
      hF.torusInner_convolve he hn hW hF
  --> x y : Space
  --> ⊢ torusPairDensity e n (convolve W (kicked J (seaState e n q))) x y = 1 / cellVolume e * (1 / cellVolume e + smearedHole e W (torusConnected e n K J) (x - y))
  · refine .trans ?_ ((hJ.areUniform hK).re_sum_avg hW he hK.sum_torusGamma₁ x y)
    --> ⊢ … = (∑ σ, ∑ τ, (W σ).pair.avg fun p => (W τ).pair.avg fun q => torusGamma₂ e n K J σ τ (x - p.1, x - p.2) (y - q.1, y - q.2)).re
    simp only [← hJ.torusInner_kicked _ _ _ _ hK q, hF.torusPairDensity_convolve hW he hn]

/-- **The kicked sea gives an upper bound**, at any polarisation. The Fermi momenta, `J` and `W` are
in units in which lengths are `c` times what they are in atomic units. -/
theorem not_isLowerBound_kicked_polarised (hc : 0 < c) (hM : IsPolarisation (c • e) M kF)
    (hJ : IsJastrow J) (hW : ∀ σ, (W σ).IsUnitary)
    (hb : cellVolume (c • e) * (c ^ 2 * (∑ s, kF s ^ 5 / (20 * π ^ 2) + kickedKinetic kF J) +
      c * kickedPotential kF J W) < b) :
    ¬IsLowerBound e (M true) b := by
  -- We put the pair phase on growing tori, and fill a Fermi sea on each.
  obtain ⟨J', phases⟩ := hJ.exists_sequence hM.volume_pos
  --> J' : ℕ → Bool → Bool → Space → ℝ;  phases : IsJastrowSequence (c • e) J' J
  obtain ⟨K, t, seas, kinetic, states⟩ := hM.exists_torusKinetic_le phases.isForceSequence
  -- The holes of these periodic states tend to that of the infinite sea.
  --> K : ℕ → Bool → Finset (Fin 3 → ℤ);  t : ℕ → ℝ;  seas : IsSeaSequence (c • e) kF K
  --> kinetic : Tendsto t atTop (𝓝 (cellVolume (c • e) * (∑ s, kF s ^ 5 / (20 * π ^ 2) + kickedKinetic kF J)))
  --> states : ∀ᶠ (n : ℕ) in atTop, (K n true).card = M true n ∧ ∃ N q, torusKinetic (c • e) n (kicked (J' n) (seaState (c • e) n q)) ≤ t n
  refine (seas.isClusteredLimit phases).not_isLowerBound (W := W) hc hM.volume_pos kinetic ?_
    (hb.trans_eq' (by rw [kickedPotential]; /-> ⊢ cellVolume (c • e) * (c ^ 2 * (∑ s, kF s ^ 5 / (20 * π ^ 2) + kickedKinetic kF J) + c * ∑ σ, ∑ τ, (∫ (r : Space), smear (W σ) (W τ) (kickedConnected kF J σ τ) r / ↑‖r‖).re / 2) = c ^ 2 * (cellVolume (c • e) * (∑ s, kF s ^ 5 / (20 * π ^ 2) + kickedKinetic kF J)) + c * cellVolume (c • e) * ∑ σ, ∑ τ, (∫ (r : Space), smear (W σ) (W τ) (kickedConnected kF J σ τ) r / ↑‖r‖).re / 2 -/ ring))
  --> ⊢ ∀ᶠ (n : ℕ) in atTop, HasPeriodicState (c • e) n (M true n) (t n) (smearedHole (c • e) W (torusConnected (c • e) n (K n) (J' n)))
  filter_upwards [seas.filling, phases.torus, states] with n seas hJ ⟨count, N, q, kinetic⟩
  --> n : ℕ;  seas : IsFilling (c • e) n (K n);  hJ : IsTorusJastrow (c • e) n (J' n)
  --> count : (K n true).card = M true n;  N : ℕ;  q : Fin (N + 2) ≃ (s : Bool) × ↥(K n s)
  --> kinetic : torusKinetic (c • e) n (kicked (J' n) (seaState (c • e) n q)) ≤ t n
  exact count ▸ hJ.hasPeriodicState seas hW q kinetic

/-- The unpolarised gas with Fermi momentum 1. -/
theorem isPolarisation_half (he : cellVolume e = 3 * π ^ 2) :
    IsPolarisation e (fun s n => halfCount s (n ^ 3)) fun _ => 1 where
  volume_pos := by rw [he]; /-> ⊢ 0 < 3 * π ^ 2 -/ positivity
  nonneg _ := zero_le_one
  sum_eq := .of_forall fun _ => sum_halfCount _
  tendsto s := by
    --> ⊢ Tendsto (fun n => ↑(halfCount s (n ^ 3)) / (↑n ^ 3 * cellVolume e)) atTop (𝓝 (1 ^ 3 / (6 * π ^ 2)))
    convert tendsto_halfCount s (cellVolume e) using 2
    --> ⊢ 1 ^ 3 / (6 * π ^ 2) = 2⁻¹ / cellVolume e
    rw [he]; /-> ⊢ 1 ^ 3 / (6 * π ^ 2) = 2⁻¹ / (3 * π ^ 2) -/ ring

/-- Some cell has the Fermi momentum 1 for both spins. -/
theorem exists_isPolarisation_one : ∃ e M, IsPolarisation e M fun _ => 1 :=
  ⟨![!₂[3 * π ^ 2, 0, 0], !₂[0, 1, 0], !₂[0, 0, 1]], _,
    isPolarisation_half (by simp [cellVolume, Matrix.det_fin_three])⟩

/-- **The kicked sea gives an upper bound** for the unpolarised gas with Fermi momentum `k`.
`J` and `W` are in units in which the Fermi momentum is 1, and the density is `1 / 3π²`. -/
theorem not_isLowerBound_kicked {k : ℝ} (he : 0 < cellVolume e)
    (hk : k ^ 3 = 3 * π ^ 2 / cellVolume e) (hJ : IsJastrow J) (hW : ∀ σ, (W σ).IsUnitary)
    (hb : k ^ 2 * (3 / 10 + 3 * π ^ 2 * kickedKinetic (fun _ => 1) J) +
      k * (3 * π ^ 2 * kickedPotential (fun _ => 1) J W) < b) :
    ¬IsLowerBound e (fun n => n ^ 3 / 2) b := by
  have hk₀ : 0 < k := (Odd.pow_pos_iff (n := 3) (by decide)).1 (by rw [hk]; positivity)
  have hV : cellVolume (k • e) = 3 * π ^ 2 := by
    rw [cellVolume_smul hk₀, hk, div_mul_cancel₀ _ he.ne']
  exact not_isLowerBound_kicked_polarised hk₀ (isPolarisation_half hV) hJ hW
    (hb.trans_eq' (by rw [hV, Fintype.sum_bool]; /-> ⊢ k ^ 2 * (3 / 10 + 3 * π ^ 2 * kickedKinetic (fun x => 1) J) + k * (3 * π ^ 2 * kickedPotential (fun x => 1) J W) = 3 * π ^ 2 * (k ^ 2 * (1 ^ 5 / (20 * π ^ 2) + 1 ^ 5 / (20 * π ^ 2) + kickedKinetic (fun x => 1) J) + k * kickedPotential (fun x => 1) J W) -/ field))

end Jellium.Kick

end Jellium.Upper.Kick.Energy

section Jellium.Upper.Kick.Independent

/-!
# Independent spins

If only parallel spins kick each other, the two spins are independent, and their energies add. We
may then give both the same state, each in units of its own Fermi momentum. So two numbers bound the
energy at every density and polarisation.

Those numbers are the kinetic and the Coulomb energy per electron of one spin with `kF = 1`, which
scale like `kF²` and `kF`. The main statement is `le_independent`.
-/

open MeasureTheory Filter Topology Jellium.Math
open scoped Shortcuts Real

namespace Jellium.Kick

section Definitions

variable (kF : ℝ) (j : Space → ℝ) (W : Weight Space)

/-- The connected two-particle density matrix of a single spin. -/
noncomputable def singleConnected (A B : Dipole) : ℂ :=
  cis (j (B.1 - A.1) - j (B.2 - A.2)) *
      seaMoment kF (fun z => dipoleKick j A z * dipoleKick j B z) ![A.1, B.1] ![A.2, B.2] -
    seaMoment kF (dipoleKick j A) ![A.1] ![A.2] * seaMoment kF (dipoleKick j B) ![B.1] ![B.2]

/-- The exchange-correlation energy per volume of a single spin, with the pair phase `j` and the
multiplier `W`. -/
noncomputable def singlePotential : ℝ := (∫ r, smear W W (singleConnected kF j) r / ‖r‖).re / 2

/-- The kinetic energy per volume that the pair phase `j` adds to a single spin. -/
noncomputable def singleKinetic : ℝ :=
  (∑ k, forceVariance (fun _ => kF) true true (axisDeriv j k)) / 2

/-- A pair phase between parallel spins only. -/
def parallelPhase (j : Bool → Space → ℝ) (σ τ : Bool) : Space → ℝ := if σ = τ then j σ else 0

end Definitions

variable {e : Fin 3 → Space} {kF : Bool → ℝ} {j : Space → ℝ} {W : Weight Space} {b c : ℝ} {k : ℕ}

theorem dipoleKick_zero (A : Dipole) : dipoleKick 0 A = fun _ => 1 := by ext; /-> x✝ : Space  ⊢ dipoleKick 0 A x✝ = 1 -/ simp [dipoleKick]

theorem axisDeriv_zero (k : Fin 3) : axisDeriv 0 k = 0 := by ext; /-> x✝ : Space  ⊢ axisDeriv 0 k x✝ = 0 x✝ -/ simp [axisDeriv]

theorem kickedPotential_parallel (j : Bool → Space → ℝ) (W : Bool → Weight Space) :
    kickedPotential kF (parallelPhase j) W = ∑ σ, singlePotential (kF σ) (j σ) (W σ) := by
  simp [kickedPotential, singlePotential, smear, Weight.avg, kickedConnected, singleConnected,
    kickedGamma₁, kickedGamma₂, parallelPhase, dipoleKick_zero, seaDet_one]

theorem kickedKinetic_parallel (j : Bool → Space → ℝ) :
    kickedKinetic kF (parallelPhase j) = ∑ σ, singleKinetic (kF σ) (j σ) := by
  simp [kickedKinetic, singleKinetic, forceVariance, parallelPhase, axisDeriv_zero,
    Finset.sum_add_distrib, add_div]

theorem isJastrow_zero : IsJastrow 0 :=
  ⟨⟨fun _ _ => contDiff_const, fun _ _ _ => rfl, fun _ _ => rfl⟩, by simp,
    fun _ _ => ⟨0, by simp⟩, by simp [axisDeriv_zero], fun _ _ _ => ⟨0, by simp [axisDeriv_zero]⟩⟩

/-- The phase between two electrons of spin `σ` is admissible by itself. -/
theorem IsJastrow.single {J : Bool → Bool → Space → ℝ} (h : IsJastrow J) (σ : Bool) :
    IsJastrow fun _ _ => J σ σ :=
  ⟨⟨fun _ _ => h.smooth σ σ, fun _ _ => h.even σ σ, fun _ _ => rfl⟩, fun _ _ => h.integrable σ σ,
    fun _ _ => h.bounded σ σ, fun _ _ => h.integrable_deriv σ σ, fun _ _ => h.bounded_deriv σ σ⟩

theorem isJastrow_parallel {j : Bool → Space → ℝ} (h : ∀ σ, IsJastrow fun _ _ => j σ) :
    IsJastrow (parallelPhase j) := by
  have each (σ τ) : IsJastrow fun _ _ => parallelPhase j σ τ := by
    unfold parallelPhase
    --> ⊢ IsJastrow fun x x_1 => if σ = τ then j σ else 0
    split_ifs
    --> h✝ : σ = τ  ⊢ IsJastrow fun x x_1 => j σ
    exacts [h σ, isJastrow_zero]
  --> each : ∀ (σ τ : Bool), IsJastrow fun x x_1 => parallelPhase j σ τ
  refine ⟨⟨?_, ?_, by simp [parallelPhase]⟩, ?_, ?_, ?_, ?_⟩ <;> intro σ τ <;> have h := each σ τ
  --> σ τ : Bool;  h : IsJastrow fun x x_1 => parallelPhase j σ τ  ⊢ ContDiff ℝ (↑⊤) (parallelPhase j σ τ)
  exacts [h.smooth σ τ, h.even σ τ, h.integrable σ τ, h.bounded σ τ, h.integrable_deriv σ τ,
    h.bounded_deriv σ τ]

/-! ### Changing the unit of length -/

theorem ketBra_smul_smul (u v : Orbital) :
    ketBra ((c : ℂ) • u) ((c : ℂ) • v) = ((c * c : ℝ) : ℂ) • ketBra u v := by
  simp [ketBra, smul_smul, -Complex.coe_smul]

/-- A minor of order `k` is homogeneous of degree `2 k` in the vectors that border it. -/
theorem minorDet_smul {T : Orbital →L[ℂ] Orbital} (hT : HasDet T) (a b : Fin k → Orbital) :
    minorDet T (fun i => (c : ℂ) • a i) (fun i => (c : ℂ) • b i) =
      (c * c : ℝ) ^ k * minorDet T a b := by
  induction k generalizing T with
  --> a b : Fin 0 → Orbital
  --> ⊢ (minorDet T (fun i => ↑c • a i) fun i => ↑c • b i) = ↑(c * c) ^ 0 * minorDet T a b
  | zero => simp [minorDet]
  | succ k ih => ?_
  --> ih : ∀ {T : Orbital →L[ℂ] Orbital}, HasDet T → ∀ (a b : Fin k → Orbital), (minorDet T (fun i => ↑c • a i) fun i => ↑c • b i) = ↑(c * c) ^ k * minorDet T a b
  --> a b : Fin (k + 1) → Orbital
  --> ⊢ (minorDet T (fun i => ↑c • a i) fun i => ↑c • b i) = ↑(c * c) ^ (k + 1) * minorDet T a b
  simp only [minorDet, ih hT, ih (hT.add_ketBra ..)]
  --> ⊢ ((↑(c * c) ^ k * minorDet (T + ketBra (↑c • b 0) (↑c • a 0)) (fun i => a i.succ) fun i => b i.succ) - ↑(c * c) ^ k * minorDet T (fun i => a i.succ) fun i => b i.succ) = ↑(c * c) ^ (k + 1) * ((minorDet (T + ketBra (b 0) (a 0)) (fun j => a j.succ) fun j => b j.succ) - minorDet T (fun i => a i.succ) fun i => b i.succ)
  rw [ketBra_smul_smul, hT.minorDet_add_smul_ketBra]
  --> ⊢ (↑(c * c) ^ k * ((minorDet T (fun i => a i.succ) fun i => b i.succ) + ↑(c * c) * ((minorDet (T + ketBra (b 0) (a 0)) (fun i => a i.succ) fun i => b i.succ) - …)) - ↑(c * c) ^ k * …) = ↑(c * c) ^ (k + 1) * ((minorDet (T + ketBra (b 0) (a 0)) (fun j => a j.succ) fun j => b j.succ) - minorDet T (fun i => a i.succ) fun i => b i.succ)
  ring

theorem axisDeriv_dilate (k : Fin 3) :
    axisDeriv (fun x => j (c • x)) k = fun x => c * axisDeriv j k (c • x) := by
  ext; /-> x✝ : Space  ⊢ axisDeriv (fun x => j (c • x)) k x✝ = c * axisDeriv j k (c • x✝) -/ simp [axisDeriv, fderiv_comp_smul]

section Dilation

variable (hc : 0 < c)
include hc

theorem integral_dilate {E : Type} [NormedAddCommGroup E] [NormedSpace ℝ E] (f : Space → E) :
    ∫ x, f x = ∫ x, c ^ 3 • f (c • x) := by
  simp [integral_smul, Measure.integral_comp_smul, abs_of_pos hc, hc.ne']

theorem fermiKernel_dilate (r : Space) : fermiKernel c r = c ^ 3 * fermiKernel 1 (c • r) := by
  have h := Measure.setIntegral_comp_smul_of_pos volume
    (fun k : Space => Complex.exp (inner ℝ k r * Complex.I)) (Metric.ball 0 1) hc
  --> h : ∫ (x : Space) in Metric.ball 0 1, Complex.exp (↑(inner ℝ (c • x) r) * Complex.I) = (c ^ Module.finrank ℝ Space)⁻¹ • ∫ (x : Space) in c • Metric.ball 0 1, Complex.exp (↑(inner ℝ x r) * Complex.I)
  simp only [smul_unitBall_of_pos hc, real_inner_smul_left, finrank_euclideanSpace_fin] at h
  --> h : ∫ (x : Space) in Metric.ball 0 1, Complex.exp (↑(c * inner ℝ x r) * Complex.I) = (c ^ 3)⁻¹ • ∫ (x : Space) in Metric.ball 0 c, …
  simp only [fermiKernel, freeDensityMatrix, real_inner_smul_right, h, Complex.smul_re, smul_eq_mul]
  --> ⊢ ((2 * π) ^ 3)⁻¹ * (∫ (k : Space) in Metric.ball 0 c, Complex.exp (↑(inner ℝ k r) * Complex.I)).re = c ^ 3 * (((2 * π) ^ 3)⁻¹ * ((c ^ 3)⁻¹ * (∫ (x : Space) in Metric.ball 0 c, Complex.exp (↑(inner ℝ x r) * Complex.I)).re))
  field

/-- The moments of a sea depend only on its kernel, so we may compute them with the dilated holes
of the sea with `kF = 1`. -/
theorem IsKick.seaMoment_dilate {u : Space → ℂ} (hu : IsKick u) (x y : Fin k → Space) :
    seaMoment c (fun z => u (c • z)) x y = (c ^ 3 : ℝ) ^ k * seaMoment 1 u (c • x) (c • y) := by
  have root := Real.mul_self_sqrt (pow_pos hc 3).le
  --> root : √(c ^ 3) * √(c ^ 3) = c ^ 3
  let f (z : Space) := (√(c ^ 3) : ℂ) • fermiVec 1 (c • z)
  have kernel (x y) : inner ℂ (f x) (f y) = inner ℂ (fermiVec c x) (fermiVec c y) := by
    simp only [f, inner_smul_left, inner_smul_right, Complex.conj_ofReal, inner_fermiVec,
      ← Complex.ofReal_mul, ← mul_assoc, root, fermiKernel_dilate hc, smul_sub]
  have meas := (isFrame_fermiVec 1).measurable.comp_measurable (measurable_const_smul c)
  --> meas : StronglyMeasurable (fermiVec 1 ∘ fun x => c • x)
  have frame : IsFrame f (fermiKernel c 0) := ⟨meas.fun_const_smul _, fun x => by
    --> x : Space  ⊢ ‖f x‖ ^ 2 ≤ fermiKernel c 0
    rw [← inner_self_eq_norm_sq (𝕜 := ℂ), kernel, inner_self_eq_norm_sq, norm_fermiVec_sq]⟩
  have same : 1 + mixture volume f (fun z => u (c • z) - 1) = toeplitz 1 u := by
    rw [hu.toeplitz_eq, eq_comm, mixture, integral_dilate hc]
    --> ⊢ 1 + ∫ (x : Space), c ^ 3 • (u (c • x) - 1) • ketBra (fermiVec 1 (c • x)) (fermiVec 1 (c • x)) = 1 + …
    simp only [mixture, f, ketBra_smul_smul, root]
    --> ⊢ … = 1 + ∫ (x : Space), (u (c • x) - 1) • ↑(c ^ 3) • ketBra (fermiVec 1 (c • x)) (fermiVec 1 (c • x))
    simp only [Complex.coe_smul, smul_comm (c ^ 3)]
  rw [seaMoment,
    ← (isFrame_fermiVec c).frameMoment_congr (hu.integrable.comp_smul hc.ne') x y frame kernel,
    frameMoment, same, minorDet_smul (hu.hasDet 1), root, hu.seaMoment_eq_minorDet]
  --> ⊢ (↑(c ^ 3) ^ k * minorDet (toeplitz 1 u) (fun j => fermiVec 1 (c • x j)) fun j => fermiVec 1 (c • y j)) = ↑(c ^ 3) ^ k * minorDet (toeplitz 1 u) (fun j => fermiVec 1 ((c • x) j)) fun j => fermiVec 1 ((c • y) j)
  rfl

theorem singleConnected_dilate (hj : Integrable j) (A B : Dipole) :
    singleConnected c (fun x => j (c • x)) A B = c ^ 6 * singleConnected 1 j (c • A) (c • B) := by
  have kick (A) : dipoleKick (fun x => j (c • x)) A = fun z => dipoleKick j (c • A) (c • z) := by
    ext; /-> x✝ : Space  ⊢ dipoleKick (fun x => j (c • x)) A x✝ = dipoleKick j (c • A) (c • x✝) -/ simp [dipoleKick, smul_sub]
  have h := isKick_dipoleKick hj
  --> h : ∀ (d : Dipole), IsKick (dipoleKick j d)
  simp only [singleConnected, kick, Matrix.smul_cons, Matrix.smul_empty, smul_sub, Prod.smul_fst,
    Prod.smul_snd, (h _).seaMoment_dilate hc, ((h _).mul (h _)).seaMoment_dilate hc]
  push_cast; ring

/-- A kinetic energy per volume scales like the fifth power of the Fermi momentum. -/
theorem singleKinetic_dilate :
    singleKinetic c (fun x => j (c • x)) = c ^ 5 * singleKinetic 1 j := by
  have scale {f g : Space → ℝ} {a b : ℝ} (h : ∀ x, a * f x = b * c ^ 3 * g (c • x)) :
      a * ∫ x, f x = b * ∫ x, g x := by
    simp only [integral_dilate hc g, ← integral_const_mul, h, smul_eq_mul, mul_assoc]
  simp only [singleKinetic, ← mul_div_assoc, Finset.mul_sum, forceVariance, ite_true, mul_add,
    axisDeriv_dilate, fermiKernel_dilate hc, smul_zero, smul_sub]
  congr! 3 <;> refine (one_mul _).symm.trans (scale fun y => ?_)
  --> x✝ : Fin 3;  a✝ : x✝ ∈ Finset.univ;  y : Space
  --> ⊢ 1 * ((c * axisDeriv j x✝ (c • y)) ^ 2 * (c ^ 3 * fermiKernel 1 0 * (c ^ 3 * fermiKernel 1 0) - (c ^ 3 * fermiKernel 1 (c • y)) ^ 2)) = c ^ 5 * c ^ 3 * (axisDeriv j x✝ (c • y) ^ 2 * (fermiKernel 1 0 * fermiKernel 1 0 - fermiKernel 1 (c • y) ^ 2))
  · ring
  --> x✝ : Fin 3;  a✝ : x✝ ∈ Finset.univ;  y : Space  ⊢ (long)
  · rw [← mul_assoc, ← mul_assoc (c ^ 5 * _)]
    exact scale fun z => by ring

/-- A pair phase stays admissible in other units of length. -/
theorem IsJastrow.dilate (h : IsJastrow fun _ _ => j) : IsJastrow fun _ _ x => j (c • x) where
  smooth σ τ := (h.smooth σ τ).comp (contDiff_const_smul c)
  even σ τ r := by rw [smul_neg, h.even σ τ]
  symm _ _ := rfl
  integrable σ τ := (h.integrable σ τ).comp_smul hc.ne'
  bounded σ τ := (h.bounded σ τ).imp fun _ h _ => h _
  integrable_deriv σ τ k :=
    axisDeriv_dilate k ▸ ((h.integrable_deriv σ τ k).comp_smul hc.ne').const_mul c
  bounded_deriv σ τ k := axisDeriv_dilate k ▸
    ⟨_, fun _ => norm_mul_le_of_le (a₁ := c) le_rfl ((h.bounded_deriv σ τ k).choose_spec _)⟩

/-- If we dilate the multiplier along with the pair phase, the Coulomb energy per volume scales like
the fourth power of the Fermi momentum. -/
theorem exists_singlePotential_dilate (hj : Integrable j) (hW : W.IsUnitary) :
    ∃ V, V.IsUnitary ∧
      singlePotential c (fun x => j (c • x)) V = c ^ 4 * singlePotential 1 j W := by
  let g : Space ≃ᵐ Space := .smul₀ c hc.ne'
  have h : MeasurePreserving g _ _ := g.symm.measurePreserving_symm W.μ
  --> h : MeasurePreserving (⇑g) (Measure.map (⇑g.symm) W.μ) W.μ
  have := g.symm.sigmaFinite_map (μ := W.μ)
  --> this : SigmaFinite (Measure.map (⇑g.symm) W.μ)
  let V : Weight Space := ⟨W.μ.map g.symm, _, h.integrable_comp_of_integrable W.integrable⟩
  have one (f) : W.avg f = V.avg fun s => f (c • s) := (h.integral_comp' _).symm
  have four (F) : (W.pair.prod W.pair).avg F = (V.pair.prod V.pair).avg fun s => F (c • s) :=
    (((h.prod h).prod (h.prod h)).integral_comp'
      (f := (g.prodCongr g).prodCongr (g.prodCongr g)) _).symm
  refine ⟨V, fun k => ?_, ?_⟩
  --> k : Space  ⊢ ‖V.avg fun s => Complex.exp (↑(inner ℝ s k) * Complex.I)‖ = 1
  · simpa only [one, real_inner_smul_left, real_inner_smul_right, inv_mul_cancel_left₀ hc.ne'] using
      hW (c⁻¹ • k)
  --> ⊢ singlePotential c (fun x => j (c • x)) V = c ^ 4 * singlePotential 1 j W
  rw [eq_comm, singlePotential, integral_dilate hc, ← mul_div_assoc, ← Complex.re_ofReal_mul,
    ← integral_const_mul, singlePotential]
  --> ⊢ (∫ (a : Space), ↑(c ^ 4) * c ^ 3 • (smear W W (singleConnected 1 j) (c • a) / ↑‖c • a‖)).re / 2 = (∫ (r : Space), smear V V (singleConnected c fun x => j (c • x)) r / ↑‖r‖).re / 2
  congr 3 with r
  --> r : Space  ⊢ ↑(c ^ 4) * c ^ 3 • (smear W W (singleConnected 1 j) (c • r) / ↑‖c • r‖) = …
  simp [smear, four, singleConnected_dilate hc hj, Weight.avg_const_mul, smul_sub, norm_smul,
    abs_of_pos hc]
  --> ⊢ ↑c ^ 4 * (↑c ^ 3 * (((V.pair.prod V.pair).avg fun s => singleConnected 1 j (c • r - c • s.1.1, c • r - c • s.1.2) (-(c • s.2.1), -(c • s.2.2))) / (↑c * ↑‖r‖))) = (↑c ^ 6 * (V.pair.prod V.pair).avg fun s => singleConnected 1 j (c • r - c • s.1.1, c • r - c • s.1.2) (-(c • s.2.1), -(c • s.2.2))) / ↑‖r‖
  field [hc.ne']

end Dilation

/-- A state of one spin with `kF = 1` has a rescaled copy at any Fermi momentum `c`, which may be
zero. -/
theorem exists_dilated (hc : 0 ≤ c) (hj : IsJastrow fun _ _ => j) (hW : W.IsUnitary) :
    ∃ j', (IsJastrow fun _ _ => j') ∧ singleKinetic c j' = c ^ 5 * singleKinetic 1 j ∧
      ∃ V, V.IsUnitary ∧ singlePotential c j' V = c ^ 4 * singlePotential 1 j W := by
  obtain hc | rfl := hc.lt_or_eq
  --> hc : 0 < c
  · exact ⟨_, hj.dilate hc, singleKinetic_dilate hc,
      exists_singlePotential_dilate hc (hj.integrable true true) hW⟩
  --> hc : 0 ≤ 0
  --> ⊢ ∃ j', (IsJastrow fun x x_1 => j') ∧ singleKinetic 0 j' = 0 ^ 5 * singleKinetic 1 j ∧ ∃ V, V.IsUnitary ∧ singlePotential 0 j' V = 0 ^ 4 * singlePotential 1 j W
  have empty (x) : fermiKernel 0 x = 0 := by simpa [fermiKernel_zero] using abs_fermiKernel_le 0 x
  refine ⟨0, isJastrow_zero, by simp [singleKinetic, forceVariance, empty], W, hW, ?_⟩
  --> ⊢ singlePotential 0 0 W = 0 ^ 4 * singlePotential 1 j W
  simp [singlePotential, smear, Weight.avg, singleConnected, dipoleKick_zero, seaMoment_one, empty,
    Matrix.det_fin_two]

/-- **Two independent kicked seas give an upper bound**, at any polarisation. For a single spin with
`kF = 1`, the numbers `t` and `v` bound the kinetic energy that the phase adds, and the Coulomb
energy, per electron. -/
theorem le_independent {M : Bool → ℕ → ℕ} {t v : ℝ} (hM : IsPolarisation e M kF)
    (hj : IsJastrow fun _ _ => j) (hW : W.IsUnitary) (ht : 6 * π ^ 2 * singleKinetic 1 j ≤ t)
    (hv : 6 * π ^ 2 * singlePotential 1 j W ≤ v) (lower : IsLowerBound e (M true) b) :
    b ≤ ∑ σ, cellVolume e * (kF σ ^ 3 / (6 * π ^ 2)) * (kF σ ^ 2 * (3 / 10 + t) + kF σ * v) := by
  choose j' hj' kinetic V hV potential using fun σ => exists_dilated (hM.nonneg σ) hj hW
  --> j' : Bool → Space → ℝ;  hj' : ∀ (σ : Bool), IsJastrow fun x x_1 => j' σ
  --> kinetic : ∀ (σ : Bool), singleKinetic (kF σ) (j' σ) = kF σ ^ 5 * singleKinetic 1 j
  --> V : Bool → Weight Space;  hV : ∀ (σ : Bool), (V σ).IsUnitary
  --> potential : ∀ (σ : Bool), singlePotential (kF σ) (j' σ) (V σ) = kF σ ^ 4 * singlePotential 1 j W
  refine (le_of_not_gt fun h => not_isLowerBound_kicked_polarised one_pos
    ((one_smul ℝ e).symm ▸ hM) (isJastrow_parallel hj') hV h lower).trans ?_
  --> ⊢ cellVolume (1 • e) * (1 ^ 2 * (∑ s, kF s ^ 5 / (20 * π ^ 2) + kickedKinetic kF (parallelPhase j')) + 1 * kickedPotential kF (parallelPhase j') V) ≤ …
  obtain ⟨_, _, _⟩ := And.intro hM.volume_pos (Bool.forall_bool.1 hM.nonneg)
  --> left✝¹ : 0 < cellVolume e;  left✝ : 0 ≤ kF false;  right✝ : 0 ≤ kF true
  simp only [kickedKinetic_parallel, kickedPotential_parallel, kinetic, potential, one_smul,
    Fintype.sum_bool]
  --> ⊢ cellVolume e * (1 ^ 2 * (kF true ^ 5 / (20 * π ^ 2) + kF false ^ 5 / (20 * π ^ 2) + (kF true ^ 5 * singleKinetic 1 j + kF false ^ 5 * singleKinetic 1 j)) + 1 * (kF true ^ 4 * singlePotential 1 j W + kF false ^ 4 * singlePotential 1 j W)) ≤ cellVolume e * (kF true ^ 3 / (6 * π ^ 2)) * (kF true ^ 2 * (3 / 10 + t) + kF true * v) + cellVolume e * (kF false ^ 3 / (6 * π ^ 2)) * (kF false ^ 2 * (3 / 10 + t) + kF false * v)
  grw [← ht, ← hv]
  --> ⊢ … ≤ … * (kF true ^ 2 * (3 / 10 + 6 * π ^ 2 * singleKinetic 1 j) + kF true * (6 * π ^ 2 * singlePotential 1 j W)) + … * (kF false ^ 2 * (3 / 10 + 6 * π ^ 2 * singleKinetic 1 j) + kF false * (6 * π ^ 2 * singlePotential 1 j W))
  exact le_of_eq (by field)

/-- A fully antisymmetric state is allowed for any numbers of the two spins. -/
theorem isLowerBound_ferromagnet {up : ℕ → ℕ} (h : IsLowerBound e up b) :
    IsLowerBound e (· ^ 3) b :=
  Eventually.mono h fun _ h ψ ⟨smooth, support, odd, norm⟩ =>
    h ψ ⟨smooth, support, fun i j ne _ => odd i j ne (iff_of_true i.2 j.2), norm⟩

end Jellium.Kick

end Jellium.Upper.Kick.Independent

/-!
----------------------------------------------------------------------------------------------------
# Chapter 5. The energy of the sharp kick

An electron's two places, in the ket and the bra, form a dipole. `le_trialEnergy` gives the energy
as an integral over two dipoles, and `IsForm.formShells_correlation_le` bounds its long range by the
exchange of one boson. They need no certificate, and the rest of the upper bound only evaluates this
integral.

In the notation of the paper, `correlation` is F, `remainder` is R, `seaDet` is D, `toeplitz` is T,
`amplitude` is Z, `freeHole x` is the hole at x, and `green` is the entry G.

* `Kick.Zernike`: The Zernike orbitals
* `Kick.Axis`: Points on the vertical axis
* `Kick.Diagonal`: The diagonal of a Hilbert-Schmidt operator on the Fermi sea
* `Kick.Transition`: Weak kicks, and their transition densities
* `Dipoles.Basic`: Dipoles, holes and entries
* `Kick.Symbol`: How a smooth multiplier acts on a density wave
* `Kick.Spectral`: Bloch transforms of short-ranged kernels
* `Dipoles.Coupling`: The Coulomb energy of two charges with random orientations
* `Kick.Analytic`: Complex kicks
* `Growth.Sources`: The moments of the sea for complex kicks and complex points
* `Sharp.Setting`: The correlation of two dipoles in the kicked sea
* `Sharp.Integrals`: Some integrals over space
* `Charge.Basic`: The charge of a dipole
* `Charge.Parts`: The tips and the cloud
* `Dipoles.Pairing`: The bilinear pairing, and rigid motions of orbitals
* `Dipoles.Inverse`: The inverse of a kick on the sea
* `Dipoles.Moving`: Rigid motions of operators
* `Growth.Symmetry`: Kicks and their moments under rigid motions
* `Dipoles.Traces`: The trace of a product of two operators
* `Sharp.SharedPair`: One pair that is shared by two kicks
* `Sharp.Symmetry`: The symmetries of the correlation
* `Sharp.Clusters`: The correlations of two dipoles are integrable
* `Sharp.Energy`: The energy as an integral over two lengths
* `Sharp.Units`: Any density and polarisation
* `Sharp.Forms`: Quadratic forms in two sources
* `Sharp.LongRange`: One boson bounds the long range
-/

section Jellium.Upper.Kick.Zernike

/-!
# The Zernike orbitals

The functions `j_{n+1}(r) / r · Yₗₘ`, for `n = l, l + 2, …`, are orthogonal, and lie in the Fermi
sea with momentum 1. They are the Fourier transforms of Zernike's polynomials, which we do not need
to know: by the recurrence of `jₙ` they are combinations of the transforms of `(1 - k²)^q kˡ Yₗₘ`.

We use them as a basis for the sea in the field of a local kick, since an orbital of *degree* `n` is
small within the radius `n`. We never need their completeness, because traces measure what a finite
set of them misses. The main statements are `inner_fermiVec_zernike` and `inner_zernike`.

Here `bessel n` is the spherical Bessel function `jₙ`, `besselRed n r` is `jₙ(r) / rⁿ`, and
`solidY l m` is `rˡ Yₗₘ`.
-/

open MeasureTheory Set Jellium.Math
open Complex (I)
open scoped Shortcuts Real ComplexConjugate ComplexInnerProductSpace FourierTransform

namespace Jellium.Kick

/-- The spherical Bessel functions are orthogonal on the whole line. -/
theorem integral_bessel_mul (a b : ℕ) :
    ∫ r, bessel a r * bessel b r = if a = b then π / (2 * b + 1) else 0 := by
  -- Bessel functions are transforms of Legendre polynomials, so use Plancherel's theorem.
  let f (l : ℕ) := (Ioc (-1) 1).indicator fun t => (legendre l t : ℂ)
  have hf (l p) : MemLp (f l) p :=
    (memLp_indicator_iff_restrict measurableSet_Ioc.nullMeasurableSet).2 <|
      .of_bound (Continuous.aestronglyMeasurable (by fun_prop)) 1 <|
      (ae_restrict_mem measurableSet_Ioc).mono fun t ht =>
        (Complex.norm_real _).trans_le (abs_legendre_le l (by nlinarith [ht.1, ht.2]))
  have hF (l) : (𝓕 (hf l 2).toLp : Lp ℂ 2 volume) =ᵐ[volume]
      fun ξ => 2 * I ^ l * bessel l (-2 * π * ξ) :=
    (fourier_toLp_ae_eq (memLp_one_iff_integrable.1 (hf l 1)) _).trans <| .of_forall fun ξ => by
      --> l : ℕ;  ξ : ℝ  ⊢ 𝓕 (f l) ξ = (fun ξ => 2 * I ^ l * ↑(bessel l (-2 * π * ξ))) ξ
      simp only [ofReal_bessel, ← segmentFourier_legendre, Real.fourier_real_eq_integral_exp_smul]
      --> ⊢ ∫ (v : ℝ), Complex.exp (↑(-2 * π * v * ξ) * I) • f l v = segmentFourier (legendre l) ↑(-2 * π * ξ)
      rw [segmentFourier, intervalIntegral.integral_of_le (by simp),
        ← integral_indicator measurableSet_Ioc]
      --> ⊢ … = ∫ (x : ℝ), (Ioc (-1) 1).indicator (fun x => ↑(legendre l x) * Complex.exp (↑(-2 * π * ξ) * (↑x * I))) x ∂volume
      push_cast [indicator_mul_left, smul_eq_mul]
      --> ⊢ ∫ (v : ℝ), Complex.exp (-2 * ↑π * ↑v * ↑ξ * I) * f l v = ∫ (x : ℝ), (Ioc (-1) 1).indicator (fun j => ↑(legendre l j)) x * Complex.exp (-2 * ↑π * ↑ξ * (↑x * I)) ∂volume
      exact integral_congr_ae (.of_forall fun t =>
        (mul_comm ..).trans (congrArg (f l t * Complex.exp ·) (by ring)))
  have h := Lp.inner_fourier_eq (hf a 2).toLp (hf b 2).toLp
  --> h : ⟪𝓕 (MemLp.toLp (f a) ⋯), 𝓕 (MemLp.toLp (f b) ⋯)⟫ = ⟪MemLp.toLp (f a) ⋯, MemLp.toLp (f b) ⋯⟫
  rw [L2.inner_def, L2.inner_def, integral_congr_ae ((hF a).comp₂ (inner ℂ) (hF b)),
    integral_congr_ae ((hf a 2).coeFn_toLp.comp₂ (inner ℂ) (hf b 2).coeFn_toLp)] at h
  --> h : ∫ (a_1 : ℝ), ⟪2 * I ^ a * ↑(bessel a (-2 * π * a_1)), 2 * I ^ b * ↑(bessel b (-2 * π * a_1))⟫ = ∫ (a_1 : ℝ), ⟪f a a_1, f b a_1⟫
  have hprod (t) : ⟪f a t, f b t⟫ =
      ((Ioc (-1) 1).indicator (fun t => legendre a t * legendre b t) t : ℝ) := by
    by_cases ht : t ∈ Ioc (-1) 1 <;> simp [f, ht, mul_comm]
  simp only [hprod] at h
  --> h : … = ∫ (a_1 : ℝ), ↑((Ioc (-1) 1).indicator (fun t => legendre a t * legendre b t) a_1)
  simp only [RCLike.inner_apply', map_mul _ (2 * _ : ℂ), Complex.conj_ofReal,
    mul_mul_mul_comm (conj _), ← Complex.ofReal_mul, integral_const_mul,
    integral_complex_ofReal] at h
  -- What remains is the orthogonality of Legendre polynomials.
  --> h : (starRingEnd ℂ) (2 * I ^ a) * (2 * I ^ b) * ↑(∫ (x : ℝ), bessel a (-2 * π * x) * bessel b (-2 * π * x)) = ↑(∫ (x : ℝ), (Ioc (-1) 1).indicator … x)
  rw [integral_indicator measurableSet_Ioc, ← intervalIntegral.integral_of_le (by simp),
    integral_legendre_mul, Measure.integral_comp_mul_left fun r => bessel a r * bessel b r] at h
  --> h : … * ↑(|(-2 * π)⁻¹| • ∫ (y : ℝ), bessel a y * bessel b y) = ↑(if a = b then 2 / (2 * ↑b + 1) else 0)
  split_ifs at h ⊢ with hab
  --> hab : a = b;  h : … = ↑(2 / (2 * ↑b + 1))  ⊢ ∫ (r : ℝ), bessel a r * bessel b r = π / (2 * ↑b + 1)
  · rw [hab, Complex.conj_mul', ← Complex.ofReal_pow, ← Complex.ofReal_mul, Complex.ofReal_inj] at h
    --> h : ‖2 * I ^ b‖ ^ 2 * |(-2 * π)⁻¹| • ∫ (y : ℝ), bessel b y * bessel b y = 2 / (2 * ↑b + 1)
    rw [hab, show π / (2 * b + 1) = π / 2 * (2 / (2 * b + 1)) by ring, ← h]
    --> ⊢ ∫ (r : ℝ), bessel b r * bessel b r = π / 2 * (‖2 * I ^ b‖ ^ 2 * |(-2 * π)⁻¹| • ∫ (y : ℝ), bessel b y * bessel b y)
    simp [abs_of_pos Real.pi_pos, field]
  --> hab : ¬a = b
  --> h : (starRingEnd ℂ) (2 * I ^ a) * (2 * I ^ b) * ↑(|(-2 * π)⁻¹| • ∫ (y : ℝ), bessel a y * bessel b y) = ↑0
  --> ⊢ ∫ (r : ℝ), bessel a r * bessel b r = 0
  · simpa using h

/-- **Sonine's integral**, which gives the Fourier transform of `(1 - k²)^q kˡ Yₗₘ` on the unit
ball. -/
theorem integral_sonine (l q : ℕ) (r : ℝ) :
    ∫ k in 0..1, (1 - k ^ 2) ^ q * (k ^ (2 * l + 2) * besselRed l (k * r)) =
      2 ^ q * q.factorial * besselRed (l + q + 1) r := by
  have hd (l : ℕ) (k) (_ : k ∈ uIcc 0 1) :
      HasDerivAt (fun k => k ^ (2 * l + 3) * besselRed (l + 1) (k * r))
        (k ^ (2 * l + 2) * besselRed l (k * r)) k :=
    ((hasDerivAt_pow _ k).fun_mul
      ((hasDerivAt_besselRed _ _).comp k (hasDerivAt_mul_const r))).congr_deriv
      (by push_cast [besselRed_recurrence l, Function.comp]; /-> k : ℝ;  x✝ : k ∈ uIcc 0 1  ⊢ (2 * ↑l + 3) * k ^ (2 * l + 2) * besselRed (l + 1) (k * r) + k ^ (2 * l + 3) * (-(k * r) * besselRed (l + 1 + 1) (k * r) * r) = k ^ (2 * l + 2) * ((2 * ↑l + 3) * besselRed (l + 1) (k * r) - (k * r) ^ 2 * besselRed (l + 2) (k * r)) -/ ring)
  -- Each integration by parts lowers `q` and raises `l`.
  induction q generalizing l with
  | zero =>
    --> ⊢ ∫ (k : ℝ) in 0..1, (1 - k ^ 2) ^ 0 * … = 2 ^ 0 * ↑(Nat.factorial 0) * besselRed (l + 0 + 1) r
    simpa using intervalIntegral.integral_eq_sub_of_hasDerivAt (hd l)
      (Continuous.intervalIntegrable (by fun_prop) _ _)
  | succ q ih =>
    --> ih : ∀ (l : ℕ), ∫ (k : ℝ) in 0..1, (1 - k ^ 2) ^ q * (k ^ (2 * l + 2) * besselRed l (k * r)) = 2 ^ q * ↑q.factorial * besselRed (l + q + 1) r
    --> ⊢ ∫ (k : ℝ) in 0..1, (1 - k ^ 2) ^ (q + 1) * … = 2 ^ (q + 1) * ↑(q + 1).factorial * besselRed (l + (q + 1) + 1) r
    have h := congrArg (-2 * (q + 1 : ℝ) * ·) (ih (l + 1))
    --> h : -2 * (↑q + 1) * ∫ (k : ℝ) in 0..1, (1 - k ^ 2) ^ q * (k ^ (2 * (l + 1) + 2) * besselRed (l + 1) (k * r)) = -2 * (↑q + 1) * (2 ^ q * ↑q.factorial * besselRed (l + 1 + q + 1) r)
    simp only [← intervalIntegral.integral_const_mul] at h
    --> h : ∫ (x : ℝ) in 0..1, -2 * (↑q + 1) * ((1 - x ^ 2) ^ q * (x ^ (2 * (l + 1) + 2) * besselRed (l + 1) (x * r))) = …
    rw [intervalIntegral.integral_mul_deriv_eq_deriv_mul (fun k _ => hasDerivAt_one_sub_sq_pow q k)
        (hd l) (Continuous.intervalIntegrable (by fun_prop) _ _)
        (Continuous.intervalIntegrable (by fun_prop) _ _),
      (intervalIntegral.integral_congr fun k _ => by ring).trans h, add_right_comm l 1 q,
      ← add_assoc l]
    --> ⊢ (1 - 1 ^ 2) ^ (q + 1) * (1 ^ (2 * l + 3) * besselRed (l + 1) (1 * r)) - (1 - 0 ^ 2) ^ (q + 1) * (0 ^ (2 * l + 3) * besselRed (l + 1) (0 * r)) - -2 * (↑q + 1) * (2 ^ q * ↑q.factorial * besselRed (l + q + 1 + 1) r) = 2 ^ (q + 1) * ↑(q + 1).factorial * besselRed (l + q + 1 + 1) r
    push_cast [Nat.factorial_succ]
    --> ⊢ … = 2 ^ (q + 1) * ((↑q + 1) * ↑q.factorial) * besselRed (l + q + 1 + 1) r
    ring

variable {l : ℕ} {m : ℤ} {f g : Space → ℂ}

/-- The Fourier transform of a partial wave in the unit ball. -/
theorem hat_partial_wave (hm : m.natAbs ≤ l) {R : ℝ → ℝ} (hR : Continuous R) (x : Space) :
    hat ((Metric.ball 0 1).indicator fun k => R ‖k‖ * solidY l m k) x =
      (∫ k in 0..1, R k * (k ^ (2 * l + 2) * besselRed l (k * ‖x‖)) : ℝ) *
        (4 * π * (-I) ^ l * solidY l m x) := by
  -- On each sphere of momenta, Rayleigh's expansion of the plane wave leaves one Bessel function.
  rw [hat, integral_spherical (integrable_fourierWave_mul
      (((Continuous.continuousOn (by fun_prop)).integrableOn_compact
          (isCompact_closedBall 0 1)).mono_set Metric.ball_subset_closedBall
        |>.integrable_indicator measurableSet_ball)),
    intervalIntegral.integral_of_le zero_le_one, integral_Ioc_eq_integral_Ioo, ← Ioi_inter_Iio,
    ← setIntegral_indicator measurableSet_Iio, ← integral_complex_ofReal, ← integral_mul_const]
  --> ⊢ ∫ (r : ℝ) in Ioi 0, r ^ 2 • ∫ (ω : Space), fourierWave x (r • ω) * (Metric.ball 0 1).indicator (fun k => ↑(R ‖k‖) * solidY l m k) (r • ω) ∂sphereMeasure = ∫ (a : ℝ) in Ioi 0, ↑((Iio 1).indicator (fun t => R t * (t ^ (2 * l + 2) * besselRed l (t * ‖x‖))) a) * (4 * ↑π * (-I) ^ l * solidY l m x) ∂volume
  refine setIntegral_congr_fun measurableSet_Ioi fun k (hk : 0 < k) => ?_
  --> k : ℝ;  hk : 0 < k
  --> ⊢ k ^ 2 • ∫ (ω : Space), fourierWave x (k • ω) * (Metric.ball 0 1).indicator (fun k => ↑(R ‖k‖) * solidY l m k) (k • ω) ∂sphereMeasure = ↑((Iio 1).indicator … k) * (4 * ↑π * (-I) ^ l * solidY l m x)
  rw [integral_congr_ae (g := fun ω =>
        (Iio 1).indicator R k * k ^ l * (Complex.exp (inner ℝ (-k • x) ω * I) * solidY l m ω))
      (ae_sphere.mono fun ω hω => ?_),
    integral_const_mul, integral_exp_mul_solidY hm, solidY_smul hm]
  --> ⊢ k ^ 2 • (↑((Iio 1).indicator R k) * ↑k ^ l * (4 * ↑π * I ^ l * ↑(besselRed l ‖-k • x‖) * (↑(-k) ^ l * solidY l m x))) = …
  · push_cast [indicator_mul_left, neg_smul, norm_neg, norm_smul_of_nonneg hk.le, Complex.real_smul]
    --> ⊢ ↑k ^ 2 * (↑((Iio 1).indicator R k) * ↑k ^ l * (4 * ↑π * I ^ l * ↑(besselRed l (k * ‖x‖)) * ((-↑k) ^ l * solidY l m x))) = ↑((Iio 1).indicator R k) * (↑k ^ (2 * l + 2) * ↑(besselRed l (k * ‖x‖))) * (4 * ↑π * (-I) ^ l * solidY l m x)
    ring
  --> ω : Space;  hω : ‖ω‖ = 1
  --> ⊢ … = (fun ω => ↑((Iio 1).indicator R k) * ↑k ^ l * (Complex.exp (↑(inner ℝ (-k • x) ω) * I) * solidY l m ω)) ω
  · simp only [fourierWave, indicator, mem_ball_zero_iff, norm_smul_of_nonneg hk.le, hω, mul_one,
      mem_Iio, solidY_smul hm, real_inner_smul_left, real_inner_smul_right, neg_mul]
    --> ⊢ (Complex.exp (↑(-(k * inner ℝ x ω)) * I) * if k < 1 then ↑(R k) * (↑k ^ l * solidY l m ω) else 0) = ↑(if k < 1 then R k else 0) * ↑k ^ l * (Complex.exp (↑(-(k * inner ℝ x ω)) * I) * solidY l m ω)
    split_ifs <;> push_cast <;> ring

/-! ### The orbitals lie in the sea -/

/-- `f` is the continuous version of an orbital in the Fermi sea. -/
def InSea (f : Space → ℂ) : Prop := ∃ v, ∀ x, ⟪fermiVec 1 x, v⟫ = f x

/-- A linear combination of two functions in the sea is in the sea. -/
theorem InSea.comb {h : Space → ℂ} (hf : InSea f) (hg : InSea g) (a b : ℂ)
    (H : ∀ x, a * f x + b * g x = h x) : InSea h := by
  obtain ⟨⟨v, hv⟩, w, hw⟩ := And.intro hf hg
  --> v : Orbital;  hv : ∀ (x : Space), ⟪fermiVec 1 x, v⟫ = f x;  w : Orbital
  --> hw : ∀ (x : Space), ⟪fermiVec 1 x, w⟫ = g x
  exact ⟨a • v + b • w, fun x => by simp only [inner_add_right, inner_smul_right, hv, hw, H]⟩

/-- A superposition of momenta within the Fermi ball is an orbital of the sea. -/
theorem inSea_hat (hf : Continuous f) : InSea (hat ((Metric.ball 0 1).indicator f)) := by
  have : Fact (volume (Metric.ball (0 : Space) 1) < ⊤) := ⟨measure_ball_lt_top⟩
  obtain ⟨C, hC⟩ := (isCompact_closedBall 0 1).exists_bound_of_continuousOn hf.continuousOn
  --> C : ℝ;  hC : ∀ x ∈ Metric.closedBall 0 1, ‖f x‖ ≤ C
  have h (p) : MemLp ((Metric.ball 0 1).indicator f) p :=
    (memLp_indicator_iff_restrict measurableSet_ball.nullMeasurableSet).2
      (.of_bound hf.aestronglyMeasurable C (ae_restrict_of_forall_mem measurableSet_ball fun k hk =>
        hC k (Metric.ball_subset_closedBall hk)))
  have h₁ := memLp_one_iff_integrable.1 (h 1)
  --> h₁ : Integrable ((Metric.ball 0 1).indicator f) volume
  refine (Orbital.exists_toFun_eq (memLp_hat h₁ (h 2))).imp fun v hv x => ?_
  --> v : Orbital;  hv : v.toFun =ᵐ[volume] hat ((Metric.ball 0 1).indicator f);  x : Space
  --> ⊢ ⟪fermiVec 1 x, v⟫ = hat ((Metric.ball 0 1).indicator f) x
  rw [Orbital.inner_eq,
    ← integral_fermiKernel_mul_hat 1 x h₁ (h 2) fun _ h => indicator_of_notMem h _]
  --> ⊢ ∫ (x_1 : Space), v.toFun x_1 * (starRingEnd ℂ) ((fermiVec 1 x).toFun x_1) = ∫ (z : Space), ↑(fermiKernel 1 (z - x)) * hat ((Metric.ball 0 1).indicator f) z
  refine integral_congr_ae ?_
  --> ⊢ (fun x_1 => …) =ᵐ[volume] fun z => …
  filter_upwards [hv, toFun_fermiVec 1 x] with z h h'
  --> z : Space;  h : v.toFun z = hat ((Metric.ball 0 1).indicator f) z
  --> h' : (fermiVec 1 x).toFun z = ↑(fermiKernel 1 (z - x))
  --> ⊢ v.toFun z * (starRingEnd ℂ) ((fermiVec 1 x).toFun z) = …
  rw [h, h', Complex.conj_ofReal, mul_comm]

/-- These Bessel functions times solid harmonics contain no momenta beyond the Fermi surface. -/
theorem inSea_besselRed (hm : m.natAbs ≤ l) (p q : ℕ) :
    InSea fun x => (‖x‖ ^ (2 * p) * besselRed (l + 2 * p + q + 1) ‖x‖ : ℝ) * solidY l m x := by
  -- For `p = 0` this is Sonine's integral. The recurrence of the Bessel functions then raises `p`.
  induction p generalizing q with
  | zero =>
    --> ⊢ InSea fun x => ↑(‖x‖ ^ (2 * 0) * besselRed (l + 2 * 0 + q + 1) ‖x‖) * solidY l m x
    have h := inSea_hat (f := fun k => ((1 - ‖k‖ ^ 2) ^ q : ℝ) * solidY l m k) (by fun_prop)
    --> h : InSea (hat ((Metric.ball 0 1).indicator fun k => ↑((1 - ‖k‖ ^ 2) ^ q) * solidY l m k))
    refine h.comb h (2 ^ q * q.factorial * 4 * π * (-I) ^ l)⁻¹ 0 fun x => ?_
    --> x : Space
    --> ⊢ (2 ^ q * ↑q.factorial * 4 * ↑π * (-I) ^ l)⁻¹ * hat ((Metric.ball 0 1).indicator fun k => ↑((1 - ‖k‖ ^ 2) ^ q) * solidY l m k) x + 0 * hat ((Metric.ball 0 1).indicator fun k => ↑((1 - ‖k‖ ^ 2) ^ q) * solidY l m k) x = …
    rw [zero_mul, add_zero, hat_partial_wave hm (R := fun k => (1 - k ^ 2) ^ q) (by fun_prop),
      integral_sonine, inv_mul_eq_iff_eq_mul₀ (by simp [q.factorial_ne_zero])]
    --> ⊢ ↑(2 ^ q * ↑q.factorial * besselRed (l + q + 1) ‖x‖) * (4 * ↑π * (-I) ^ l * solidY l m x) = 2 ^ q * ↑q.factorial * 4 * ↑π * (-I) ^ l * (… * solidY l m x)
    push_cast [add_zero]
    --> ⊢ 2 ^ q * ↑q.factorial * ↑(besselRed (l + q + 1) ‖x‖) * (4 * ↑π * (-I) ^ l * solidY l m x) = … * (↑‖x‖ ^ 0 * ↑(besselRed (l + q + 1) ‖x‖) * solidY l m x)
    ring
  | succ p ih =>
    --> ih : ∀ (q : ℕ), InSea fun x => ↑(‖x‖ ^ (2 * p) * besselRed (l + 2 * p + q + 1) ‖x‖) * solidY l m x
    --> ⊢ InSea fun x => ↑(‖x‖ ^ (2 * (p + 1)) * besselRed (l + 2 * (p + 1) + q + 1) ‖x‖) * solidY l m x
    refine (ih (q + 1)).comb (ih q) (2 * (l + 2 * p + q + 1) + 3) (-1) fun x => ?_
    --> x : Space
    --> ⊢ (2 * (↑l + 2 * ↑p + ↑q + 1) + 3) * (↑(‖x‖ ^ (2 * p) * besselRed (l + 2 * p + (q + 1) + 1) ‖x‖) * solidY l m x) + -1 * (↑(‖x‖ ^ (2 * p) * besselRed (l + 2 * p + q + 1) ‖x‖) * solidY l m x) = …
    push_cast [besselRed_recurrence (l + 2 * p + q + 1)]
    --> ⊢ (2 * (↑l + 2 * ↑p + ↑q + 1) + 3) * (↑‖x‖ ^ (2 * p) * ↑(besselRed (l + 2 * p + (q + 1) + 1) ‖x‖) * solidY l m x) + -1 * (↑‖x‖ ^ (2 * p) * ((2 * (↑l + 2 * ↑p + ↑q + 1) + 3) * ↑(besselRed (l + 2 * p + q + 1 + 1) ‖x‖) - ↑‖x‖ ^ 2 * ↑(besselRed (l + 2 * p + q + 1 + 2) ‖x‖)) * solidY l m x) = ↑‖x‖ ^ (2 * (p + 1)) * ↑(besselRed (l + 2 * (p + 1) + q + 1) ‖x‖) * solidY l m x
    ring_nf

/-- The function `√(2 (2n + 3) / π) · j_{n+1}(r) / r · Yₗₘ` with `n = l + 2p`. -/
noncomputable def zernikeFun (p l : ℕ) (m : ℤ) (x : Space) : ℂ :=
  √(2 * (2 * (l + 2 * p) + 3) / π) *
    ((‖x‖ ^ (2 * p) * besselRed (l + 2 * p + 1) ‖x‖ : ℝ) * solidY l m x)

@[fun_prop]
theorem continuous_zernikeFun (p l : ℕ) (m : ℤ) : Continuous (zernikeFun p l m) := by
  unfold zernikeFun; /-> ⊢ Continuous fun x => ↑√(2 * (2 * (↑l + 2 * ↑p) + 3) / π) * (↑(‖x‖ ^ (2 * p) * besselRed (l + 2 * p + 1) ‖x‖) * solidY l m x) -/ fun_prop

theorem zernikeFun_smul (hm : m.natAbs ≤ l) (p : ℕ) {r : ℝ} (hr : 0 < r) {ω : Space}
    (hω : ‖ω‖ = 1) :
    zernikeFun p l m (r • ω) =
      (√(2 * (2 * (l + 2 * p) + 3) / π) * bessel (l + 2 * p + 1) r / r : ℝ) * solidY l m ω := by
  push_cast [zernikeFun, norm_smul_of_nonneg hr.le, hω, mul_one, solidY_smul hm, bessel]
  --> ⊢ ↑√(2 * (2 * (↑l + 2 * ↑p) + 3) / π) * (↑r ^ (2 * p) * ↑(besselRed (l + 2 * p + 1) r) * (↑r ^ l * solidY l m ω)) = ↑√(2 * (2 * (↑l + 2 * ↑p) + 3) / π) * (↑r ^ (l + 2 * p + 1) * ↑(besselRed (l + 2 * p + 1) r)) / ↑r * solidY l m ω
  field [Complex.ofReal_ne_zero.2 hr.ne']

/-- The Zernike orbital with `p` radial nodes in momentum space. -/
noncomputable def zernike (p l : ℕ) (m : ℤ) : Orbital :=
  fermiProj 1 (Classical.epsilon fun v => ∀ x, ⟪fermiVec 1 x, v⟫ = zernikeFun p l m x)

theorem fermiProj_zernike (p l : ℕ) (m : ℤ) : fermiProj 1 (zernike p l m) = zernike p l m := by
  rw [zernike, ← mul_apply_eq_comp, fermiProj_mul_self]

/-- The Zernike orbitals in position space. -/
theorem inner_fermiVec_zernike (hm : m.natAbs ≤ l) (p : ℕ) (x : Space) :
    ⟪fermiVec 1 x, zernike p l m⟫ = zernikeFun p l m x := by
  have h := inSea_besselRed hm p 0
  --> h : InSea fun x => ↑(‖x‖ ^ (2 * p) * besselRed (l + 2 * p + 0 + 1) ‖x‖) * solidY l m x
  rw [zernike, inner_fermiVec_fermiProj]
  --> ⊢ ⟪fermiVec 1 x, Classical.epsilon fun v => ∀ (x : Space), ⟪fermiVec 1 x, v⟫ = zernikeFun p l m x⟫ = zernikeFun p l m x
  refine Classical.epsilon_spec
    (h.comb (h := zernikeFun p l m) h √(2 * (2 * (l + 2 * p) + 3) / π) 0 fun x => ?_) x
  --> ⊢ ↑√(2 * (2 * (↑l + 2 * ↑p) + 3) / π) * (↑(‖x‖ ^ (2 * p) * besselRed (l + 2 * p + 0 + 1) ‖x‖) * solidY l m x) + 0 * (↑(‖x‖ ^ (2 * p) * besselRed (l + 2 * p + 0 + 1) ‖x‖) * solidY l m x) = zernikeFun p l m x
  rw [zero_mul, add_zero, zernikeFun]

theorem toFun_zernike (hm : m.natAbs ≤ l) (p : ℕ) :
    (zernike p l m).toFun =ᵐ[volume] zernikeFun p l m := by
  simpa only [fermiProj_zernike, inner_fermiVec_zernike hm] using toFun_fermiProj 1 (zernike p l m)

/-- The Zernike orbitals are orthonormal. -/
theorem inner_zernike {l' : ℕ} {m' : ℤ} (hm : m.natAbs ≤ l) (hm' : m'.natAbs ≤ l') (p p' : ℕ) :
    ⟪zernike p l m, zernike p' l' m'⟫ = if (l = l' ∧ m = m') ∧ p = p' then 1 else 0 := by
  -- The integral over the directions forces `l = l'` and `m = m'`.
  rw [Orbital.inner_eq,
    integral_congr_ae ((toFun_zernike hm' p').comp₂ (· * conj ·) (toFun_zernike hm p)),
    integral_separated (Y := fun ω => conj (solidY l m ω) * solidY l' m' ω)
      (g := fun r => √(2 * (2 * (l + 2 * p) + 3) / π) * √(2 * (2 * (l' + 2 * p') + 3) / π) *
        (bessel (l + 2 * p + 1) r * bessel (l' + 2 * p' + 1) r) / r ^ 2)
      (Continuous.measurable (by fun_prop)) fun r hr ω hω => by
        --> r : ℝ;  hr : r > 0;  ω : Space;  hω : ‖ω‖ = 1
        --> ⊢ zernikeFun p' l' m' (r • ω) * (starRingEnd ℂ) (zernikeFun p l m (r • ω)) = ↑(√(2 * (2 * (↑l + 2 * ↑p) + 3) / π) * √(2 * (2 * (↑l' + 2 * ↑p') + 3) / π) * (bessel (l + 2 * p + 1) r * bessel (l' + 2 * p' + 1) r) / r ^ 2) * ((starRingEnd ℂ) (solidY l m ω) * solidY l' m' ω)
        rw [zernikeFun_smul hm p hr hω, zernikeFun_smul hm' p' hr hω, map_mul, Complex.conj_ofReal]
        --> ⊢ ↑(… * bessel (l' + 2 * p' + 1) r / r) * solidY l' m' ω * (↑(√(2 * (2 * (↑l + 2 * ↑p) + 3) / π) * bessel (l + 2 * p + 1) r / r) * (starRingEnd ℂ) (solidY l m ω)) = ↑(√(2 * (2 * (↑l + 2 * ↑p) + 3) / π) * √(2 * (2 * (↑l' + 2 * ↑p') + 3) / π) * … / r ^ 2) * …
        push_cast; /-> ⊢ ↑… * ↑(bessel (l' + 2 * p' + 1) r) / ↑r * solidY l' m' ω * (↑√(2 * (2 * (↑l + 2 * ↑p) + 3) / π) * ↑(bessel (l + 2 * p + 1) r) / ↑r * (starRingEnd ℂ) (solidY l m ω)) = ↑√(2 * (2 * (↑l + 2 * ↑p) + 3) / π) * ↑… * (↑(bessel (l + 2 * p + 1) r) * ↑(bessel (l' + 2 * p' + 1) r)) / ↑r ^ 2 * … -/ ring,
    integral_conj_solidY_mul hm hm', ite_and (_ ∧ _), mul_boole,
    setIntegral_congr_fun measurableSet_Ioi fun r hr => mul_div_cancel₀ _ (pow_pos hr 2).ne',
    integral_const_mul]
  --> ⊢ (if l = l' ∧ m = m' then ↑(√(2 * (2 * (↑l + 2 * ↑p) + 3) / π) * √(2 * (2 * (↑l' + 2 * ↑p') + 3) / π) * ∫ (a : ℝ) in Ioi 0, bessel (l + 2 * p + 1) a * bessel (l' + 2 * p' + 1) a) else 0) = if l = l' ∧ m = m' then if p = p' then 1 else 0 else 0
  refine if_ctx_congr .rfl (fun ⟨hl, _⟩ => ?_) fun _ => rfl
  --> x✝ : l = l' ∧ m = m';  hl : l = l';  right✝ : m = m'  ⊢ … = if p = p' then 1 else 0
  subst hl
  -- The radial integrand is then even, so we may use the orthogonality on the whole line.
  --> hm' : m'.natAbs ≤ l;  x✝ : l = l ∧ m = m'
  --> ⊢ ↑(√(2 * (2 * (↑l + 2 * ↑p) + 3) / π) * √(2 * (2 * (↑l + 2 * ↑p') + 3) / π) * ∫ (a : ℝ) in Ioi 0, bessel (l + 2 * p + 1) a * bessel (l + 2 * p' + 1) a) = if p = p' then 1 else 0
  have h := integral_comp_abs (f := fun r => bessel (l + 2 * p + 1) r * bessel (l + 2 * p' + 1) r)
  --> h : ∫ (x : ℝ), bessel (l + 2 * p + 1) |x| * bessel (l + 2 * p' + 1) |x| = 2 * ∫ (x : ℝ) in Ioi 0, bessel (l + 2 * p + 1) x * bessel (l + 2 * p' + 1) x
  rw [(integral_congr_ae (.of_forall fun r => ?_)).trans
      (integral_bessel_mul (l + 2 * p + 1) (l + 2 * p' + 1)),
    ← inv_mul_eq_iff_eq_mul₀ two_ne_zero] at h
  --> h : (2⁻¹ * if l + 2 * p + 1 = l + 2 * p' + 1 then π / (2 * ↑(l + 2 * p' + 1) + 1) else 0) = …
  · rcases eq_or_ne p p' with rfl | hp
    --> h : (2⁻¹ * if l + 2 * p + 1 = l + 2 * p + 1 then π / (2 * ↑(l + 2 * p + 1) + 1) else 0) = ∫ (x : ℝ) in Ioi 0, bessel (l + 2 * p + 1) x * bessel (l + 2 * p + 1) x
    --> ⊢ ↑(√(2 * (2 * (↑l + 2 * ↑p) + 3) / π) * √(2 * (2 * (↑l + 2 * ↑p) + 3) / π) * ∫ (a : ℝ) in Ioi 0, bessel (l + 2 * p + 1) a * bessel (l + 2 * p + 1) a) = if p = p then 1 else 0
    · rw [← h, ite_eq_left rfl, ite_eq_left rfl, Real.mul_self_sqrt (by positivity),
        Complex.ofReal_eq_one]
      --> ⊢ 2 * (2 * (↑l + 2 * ↑p) + 3) / π * (2⁻¹ * (π / (2 * ↑(l + 2 * p + 1) + 1))) = 1
      push_cast; /-> ⊢ 2 * (2 * (↑l + 2 * ↑p) + 3) / π * (2⁻¹ * (π / (2 * (↑l + 2 * ↑p + 1) + 1))) = 1 -/ field
    --> hp : p ≠ p'
    · simp [← h, hp]
  --> r : ℝ
  --> ⊢ bessel (l + 2 * p + 1) |r| * bessel (l + 2 * p' + 1) |r| = bessel (l + 2 * p + 1) r * bessel (l + 2 * p' + 1) r
  · rcases abs_choice r with h | h <;> simp only [h]
    --> h : |r| = -r  ⊢ bessel (l + 2 * p + 1) (-r) * bessel (l + 2 * p' + 1) (-r) = …
    rw [bessel_neg, bessel_neg, mul_mul_mul_comm, ← pow_add,
      Even.neg_one_pow ⟨l + p + p' + 1, by ring⟩, one_mul]

attribute [irreducible] zernike

end Jellium.Kick

end Jellium.Upper.Kick.Zernike

section Jellium.Upper.Kick.Axis

/-!
# Points on the vertical axis

We solve the sea for a dipole that lies on the `z` axis, since its kick then conserves the angular
momentum about that axis. This file names the points of the axis.
-/

open MeasureTheory Finset Real Jellium.Math
open Complex (I)
open scoped Shortcuts ComplexConjugate

namespace Jellium.Kick

/-- The point `z` of the axis. -/
noncomputable def onAxis (z : ℝ) : Space := EuclideanSpace.single 2 z

theorem norm_onAxis (z : ℝ) : ‖onAxis z‖ = |z| := by simp [onAxis]

theorem norm_sub_onAxis_sq (t : Space) (z : ℝ) :
    ‖t - onAxis z‖ ^ 2 = ‖t‖ ^ 2 - 2 * z * t 2 + z ^ 2 := by
  rw [norm_sub_sq_real, norm_onAxis, sq_abs, onAxis, EuclideanSpace.inner_single_right, mul_assoc]
  --> ⊢ ‖t‖ ^ 2 - 2 * (z * (starRingEnd ((fun x => ℝ) 2)) (t.ofLp 2)) + z ^ 2 = ‖t‖ ^ 2 - 2 * (z * t.ofLp 2) + z ^ 2
  rfl

end Jellium.Kick

end Jellium.Upper.Kick.Axis

section Jellium.Upper.Kick.Diagonal

/-!
# The diagonal of a Hilbert-Schmidt operator on the Fermi sea

The kernel of `A P` is band-limited in its second variable, so it has a diagonal, whose `L²` norm is
at most the Hilbert-Schmidt norm of `A` times the square root of the density. This turns estimates
of operators into estimates of densities. `HSLe` and `NormLe` carry such estimates through sums and
products.

We describe a kernel by its rows, which are orbitals `v t` with `(A φ)(t) = ⟨v t, φ⟩`. The diagonal
of `A P` is then `⟨v t, P(· - t)⟩`, and the main statement `HasDiag.normLe` is the Cauchy-Schwarz
inequality.
-/

open MeasureTheory Jellium.Math
open scoped Shortcuts ComplexConjugate ComplexInnerProductSpace

namespace Jellium.Kick

variable {A B : Orbital →L[ℂ] Orbital} {v w : Space → Orbital} {f g : Space → ℂ} {kF a : ℝ}

theorem norm_fermiProj_le : ‖fermiProj kF‖ ≤ 1 := (isStarProjection_fermiProj kF).norm_le

theorem norm_one_sub_fermiProj_le : ‖1 - fermiProj kF‖ ≤ 1 :=
  (isStarProjection_fermiProj kF).one_sub.norm_le

theorem fermiKernel_zero_nonneg : 0 ≤ fermiKernel kF 0 := norm_fermiVec_sq kF 0 ▸ sq_nonneg _

/-! ### Kernels and their diagonals -/

/-- The vectors `v t` are the rows of the kernel of `A`. -/
structure HasRows (A : Orbital →L[ℂ] Orbital) (v : Space → Orbital) : Prop where
  measurable : AEStronglyMeasurable v
  eq : ∀ φ, (A φ).toFun =ᵐ[volume] fun t => ⟪v t, φ⟫

/-- The kernel of `g P B`. -/
theorem hasRows_sandwich (hg : MemLp g ⊤) (kF : ℝ) (B : Orbital →L[ℂ] Orbital) :
    HasRows (mulOp g * fermiProj kF * B) fun t => conj (g t) • star B (fermiVec kF t) := by
  refine ⟨(memLp_conj hg).aestronglyMeasurable.smul
    ((star B).continuous.comp (continuous_fermiVec kF)).aestronglyMeasurable, fun φ => ?_⟩
  --> φ : Orbital  ⊢ ((mulOp g * fermiProj kF * B) φ).toFun =ᵐ[volume] fun t => ⟪…, φ⟫
  filter_upwards [toFun_mulOp hg (fermiProj kF (B φ)), toFun_fermiProj kF (B φ)] with t h₁ h₂
  --> t : Space;  h₁ : ((mulOp g) ((fermiProj kF) (B φ))).toFun t = g t * ((fermiProj kF) (B φ)).toFun t
  --> h₂ : ((fermiProj kF) (B φ)).toFun t = ⟪fermiVec kF t, B φ⟫
  --> ⊢ ((mulOp g * fermiProj kF * B) φ).toFun t = ⟪(starRingEnd ℂ) (g t) • (star B) (fermiVec kF t), φ⟫
  rw [inner_smul_left, Complex.conj_conj, ← inner_star_apply, star_star, ← h₂, ← h₁]
  --> ⊢ ((mulOp g * fermiProj kF * B) φ).toFun t = ((mulOp g) ((fermiProj kF) (B φ))).toFun t
  rfl

theorem HasRows.sub (hA : HasRows A v) (hB : HasRows B w) : HasRows (A - B) fun t => v t - w t := by
  refine ⟨hA.measurable.sub hB.measurable, fun φ => ?_⟩
  --> φ : Orbital  ⊢ ((A - B) φ).toFun =ᵐ[volume] fun t => ⟪v t - w t, φ⟫
  filter_upwards [hA.eq φ, hB.eq φ, (A φ - B φ).toFun_add (B φ)] with t h₁ h₂ h₃
  --> t : Space;  h₁ : (A φ).toFun t = ⟪v t, φ⟫;  h₂ : (B φ).toFun t = ⟪w t, φ⟫
  --> h₃ : (A φ - B φ + B φ).toFun t = ((A φ - B φ).toFun + (B φ).toFun) t
  --> ⊢ ((A - B) φ).toFun t = ⟪v t - w t, φ⟫
  rw [sub_add_cancel] at h₃
  --> h₃ : (A φ).toFun t = ((A φ - B φ).toFun + (B φ).toFun) t
  rw [inner_sub_left, ← h₁, ← h₂]
  --> ⊢ ((A - B) φ).toFun t = (A φ).toFun t - (B φ).toFun t
  exact eq_sub_of_add_eq h₃.symm

/-- The norm of an orbital, as an integral. -/
theorem Orbital.norm_sq_eq (φ : Orbital) : ‖φ‖ ^ 2 = ∫ t, ‖φ.toFun t‖ ^ 2 := by
  rw [← inner_self_eq_norm_sq (𝕜 := ℂ), Orbital.inner_eq]
  --> ⊢ RCLike.re (∫ (x : Space), φ.toFun x * (starRingEnd ℂ) (φ.toFun x)) = ∫ (t : Space), ‖φ.toFun t‖ ^ 2
  simp only [Complex.mul_conj', ← Complex.ofReal_pow, integral_complex_ofReal]
  --> ⊢ RCLike.re ↑(∫ (x : Space), ‖φ.toFun x‖ ^ 2) = ∫ (x : Space), ‖φ.toFun x‖ ^ 2
  rfl

/-- The Hilbert-Schmidt norm is the `L²` norm of the kernel. -/
theorem HasRows.integral_norm_sq (h : HasRows A v) (hA : IsHS A) :
    Integrable (‖v ·‖ ^ 2) ∧ ∫ t, ‖v t‖ ^ 2 = hsNorm A ^ 2 := by
  have sum {f : BasisIndex Orbital → ℝ} {a} (h : HasSum (f · ^ 2) a) :=
    h.tsum_eq ▸ ENNReal.ofReal_tsum_of_nonneg (fun i => sq_nonneg (f i)) h.summable
  -- Expand each row in an orthonormal basis, and exchange the sum with the integral.
  --> sum : ∀ {f : BasisIndex Orbital → ℝ} {a : ℝ}, HasSum (fun x => f x ^ 2) a → ENNReal.ofReal a = ∑' (n : BasisIndex Orbital), ENNReal.ofReal (f n ^ 2)
  have key : ∫⁻ t, .ofReal (‖v t‖ ^ 2) = .ofReal (hsNorm A ^ 2) := by
    simp only [sum (hasSum_coeff_sq (v _)), sum hA.hasSum_sq]
    --> ⊢ ∫⁻ (t : Space), ∑' (n : BasisIndex Orbital), ENNReal.ofReal (‖⟪fixedBasis n, v t⟫‖ ^ 2) = ∑' (n : BasisIndex Orbital), ENNReal.ofReal (‖A (fixedBasis n)‖ ^ 2)
    rw [lintegral_tsum fun i =>
      (h.measurable.const_inner.norm.aemeasurable.pow_const 2).ennreal_ofReal]
    --> ⊢ ∑' (i : BasisIndex Orbital), ∫⁻ (a : Space), ENNReal.ofReal (‖⟪fixedBasis i, v a⟫‖ ^ 2) = …
    refine tsum_congr fun i => ?_
    --> i : BasisIndex Orbital
    --> ⊢ ∫⁻ (a : Space), ENNReal.ofReal (‖⟪fixedBasis i, v a⟫‖ ^ 2) = ENNReal.ofReal (‖A (fixedBasis i)‖ ^ 2)
    rw [Orbital.norm_sq_eq, ofReal_integral_eq_lintegral_ofReal
      ((Orbital.memLp _).integrable_norm_pow two_ne_zero) (.of_forall fun _ => sq_nonneg _)]
    --> ⊢ … = ∫⁻ (x : Space), ENNReal.ofReal (‖(A (fixedBasis i)).toFun x‖ ^ 2)
    exact lintegral_congr_ae
      ((h.eq (fixedBasis i)).mono fun t ht => by simp only [ht, norm_inner_symm (v t)])
  have h₀ : 0 ≤ᵐ[volume] (‖v ·‖ ^ 2) := .of_forall fun _ => sq_nonneg _
  refine ⟨⟨h.measurable.norm.pow 2,
    (hasFiniteIntegral_iff_ofReal h₀).2 (key ▸ ENNReal.ofReal_lt_top)⟩, ?_⟩
  --> ⊢ ∫ (t : Space), ‖v t‖ ^ 2 = hsNorm A ^ 2
  rw [integral_eq_lintegral_of_nonneg_ae h₀ (h.measurable.norm.pow 2), key,
    ENNReal.toReal_ofReal (sq_nonneg _)]

/-- The diagonal of `P |g|² P`. -/
theorem norm_mulOp_fermiVec_sq (hg : MemLp g ⊤) (t : Space) :
    ‖mulOp g (fermiVec kF t)‖ ^ 2 = ∫ s, ‖g s‖ ^ 2 * fermiKernel kF (s - t) ^ 2 := by
  refine (Orbital.norm_sq_eq _).trans (integral_congr_ae ?_)
  --> ⊢ (fun t_1 => ‖((mulOp g) (fermiVec kF t)).toFun t_1‖ ^ 2) =ᵐ[volume] fun s => …
  filter_upwards [toFun_mulOp hg (fermiVec kF t), toFun_fermiVec kF t] with s h₁ h₂
  --> s : Space;  h₁ : ((mulOp g) (fermiVec kF t)).toFun s = g s * (fermiVec kF t).toFun s
  --> h₂ : (fermiVec kF t).toFun s = ↑(fermiKernel kF (s - t))
  --> ⊢ ‖((mulOp g) (fermiVec kF t)).toFun s‖ ^ 2 = ‖g s‖ ^ 2 * fermiKernel kF (s - t) ^ 2
  simp [h₁, h₂, mul_pow]

/-- The Hilbert-Schmidt norm of `f P g` is the `L²` norm of its kernel. -/
theorem hsNorm_sandwich_sq (hf : MemLp f ⊤) (hi : Integrable f) (hg : MemLp g ⊤) :
    hsNorm (mulOp f * fermiProj kF * mulOp g) ^ 2 =
      ∫ t, ‖f t‖ ^ 2 * ∫ s, ‖g s‖ ^ 2 * fermiKernel kF (s - t) ^ 2 := by
  rw [← ((hasRows_sandwich hf kF _).integral_norm_sq
    ((isHS_mulOp_fermiProj kF hf hi).mul_right _)).2]
  --> ⊢ ∫ (t : Space), ‖(starRingEnd ℂ) (f t) • (star (mulOp g)) (fermiVec kF t)‖ ^ 2 = …
  simp only [norm_smul, mul_pow, star_mulOp hg, norm_mulOp_fermiVec_sq (memLp_conj hg),
    Complex.norm_conj]

/-- `f` is the diagonal of the kernel of `A P`. -/
def HasDiag (kF : ℝ) (A : Orbital →L[ℂ] Orbital) (f : Space → ℂ) : Prop :=
  ∃ v, HasRows A v ∧ ∀ t, ⟪v t, fermiVec kF t⟫ = f t

/-- The diagonal of `g P B P`. -/
theorem hasDiag_sandwich (hg : MemLp g ⊤) (B : Orbital →L[ℂ] Orbital) :
    HasDiag kF (mulOp g * fermiProj kF * B) fun t => g t * ⟪fermiVec kF t, B (fermiVec kF t)⟫ :=
  ⟨_, hasRows_sandwich hg kF B, fun t => by
    --> ⊢ ⟪(starRingEnd ℂ) (g t) • (star B) (fermiVec kF t), fermiVec kF t⟫ = (fun t => g t * ⟪fermiVec kF t, B (fermiVec kF t)⟫) t
    rw [inner_smul_left, Complex.conj_conj, ← inner_star_apply, star_star]⟩

/-- The diagonal of `P` is the density. -/
theorem hasDiag_fermiProj : HasDiag kF (fermiProj kF) fun _ => fermiKernel kF 0 :=
  ⟨_, ⟨(continuous_fermiVec kF).aestronglyMeasurable, toFun_fermiProj kF⟩,
    fun t => by rw [inner_fermiVec, sub_self]⟩

theorem HasDiag.sub : HasDiag kF A f → HasDiag kF B g → HasDiag kF (A - B) fun t => f t - g t :=
  fun ⟨_, hv, hf⟩ ⟨_, hw, hg⟩ => ⟨_, hv.sub hw, fun t => by rw [inner_sub_left, hf, hg]⟩

/-- **The diagonal is controlled by the Hilbert-Schmidt norm.** -/
theorem HasDiag.normLe (h : HasDiag kF A f) (hA : HSLe A a) :
    NormLe volume f (a * √(fermiKernel kF 0)) := by
  obtain ⟨v, hv, hf⟩ := h
  --> v : Space → Orbital;  hv : HasRows A v;  hf : ∀ (t : Space), ⟪v t, fermiVec kF t⟫ = f t
  obtain ⟨hi, hint⟩ := hv.integral_norm_sq hA.isHS
  --> hi : Integrable (fun x => ‖v x‖ ^ 2) volume;  hint : ∫ (t : Space), ‖v t‖ ^ 2 = hsNorm A ^ 2
  rw [← Real.sqrt_sq hA.nonneg, ← Real.sqrt_mul (sq_nonneg a)]
  --> ⊢ NormLe volume f √(a ^ 2 * fermiKernel kF 0)
  refine .congr (.of_sq_le (hv.measurable.inner (continuous_fermiVec kF).aestronglyMeasurable)
    (hi.mul_const (fermiKernel kF 0)) (.of_forall fun t => ?_) ?_) hf
  --> t : Space  ⊢ ‖⟪v t, fermiVec kF t⟫‖ ^ 2 ≤ ‖v t‖ ^ 2 * fermiKernel kF 0
  · grw [norm_inner_le_norm, mul_pow, norm_fermiVec_sq]
  --> ⊢ ∫ (x : Space), ‖v x‖ ^ 2 * fermiKernel kF 0 ≤ a ^ 2 * fermiKernel kF 0
  · rw [integral_mul_const, hint]
    --> ⊢ hsNorm A ^ 2 * fermiKernel kF 0 ≤ a ^ 2 * fermiKernel kF 0
    exact mul_le_mul_of_nonneg_right hA.sq_le fermiKernel_zero_nonneg

end Jellium.Kick

end Jellium.Upper.Kick.Diagonal

section Jellium.Upper.Kick.Transition

/-!
# Weak kicks, and their transition densities

If a kick `u` is weak, then `T = Q + P u P` is invertible, and the kicked sea is the graph of the
particle-hole `amplitude` `Z = Q u P T⁻¹` (Thouless's theorem). The diagonal of `Z` is the
`transitionDensity` between the sea and the kicked sea.

That is, the kicked sea is spanned by the orbitals `h + Z h`, where `h` runs over the sea. As a
state it is `det T` times `exp (∑ Z(p, h) c†(p) c(h))`, applied to the sea. An integrable phase `f`
with `|f| ≤ a < π / 2` gives a weak kick (`isWeakKick_cis`).
-/

open MeasureTheory Jellium.Math
open scoped Shortcuts ComplexConjugate ComplexInnerProductSpace

namespace Jellium.Kick

section Definitions

variable (kF : ℝ) (u : Space → ℂ)

/-- A kick that takes no orbital entirely out of the sea. -/
structure IsWeakKick : Prop extends IsKick u where
  norm_lt : ‖excitation kF u‖ ^ 2 < 1

/-- The inverse of `T[u]`, or 0 if there is none. -/
noncomputable def seaInverse : Orbital →L[ℂ] Orbital := Ring.inverse (toeplitz kF u)

/-- Thouless's amplitude `Z = Q u P T[u]⁻¹`. It is that of one particle-hole pair in the kicked sea,
relative to that of none. -/
noncomputable def amplitude : Orbital →L[ℂ] Orbital := excitation kF u * seaInverse kF u

/-- The ratio `⟨δρ(t) ∏ u(zⱼ)⟩ / ⟨∏ u(zⱼ)⟩` in the sea, where `δρ` is the density less its mean. -/
noncomputable def transitionDensity (t : Space) : ℂ :=
  u t * ⟪fermiVec kF t, seaInverse kF u (fermiVec kF t)⟫ - fermiKernel kF 0

/-- The convolution of `g` with the square of the Fermi kernel. It is the diagonal of `P g P`. -/
noncomputable def convFermiSq (g : Space → ℝ) (t : Space) : ℝ :=
  ∫ s, g s * fermiKernel kF (s - t) ^ 2

end Definitions

variable {kF a : ℝ} {u : Space → ℂ} {f g : Space → ℝ}

theorem integrable_spread (hg : Integrable g) (t : Space) :
    Integrable fun s => g s * fermiKernel kF (s - t) ^ 2 :=
  hg.mul_bdd (c := fermiKernel kF 0 ^ 2) ((integrable_fermiKernel_sq kF).comp_sub_right t).1
    (.of_forall fun s => by grw [norm_pow, Real.norm_eq_abs, abs_fermiKernel_le])

/-- Convolution with `P²` is monotone. -/
theorem norm_integral_le_convFermiSq {𝕜 : Type*} [RCLike 𝕜] {w : Space → 𝕜} (hg : Integrable g)
    (h : ∀ s, ‖w s‖ ≤ g s) (t : Space) :
    ‖∫ s, w s * (fermiKernel kF (s - t) : 𝕜) ^ 2‖ ≤ convFermiSq kF g t :=
  norm_integral_le_of_norm_le (integrable_spread hg t)
    (.of_forall fun s => norm_mul_le_of_le (h s) (by simp))

theorem IsKick.toeplitz_eq_one_add (hu : IsKick u) :
    toeplitz kF u = 1 + fermiProj kF * mulOp (u · - 1) * fermiProj kF := by
  rw [hu.toeplitz_eq, fermiProj_mulOp_fermiProj kF hu.memLp_sub_one hu.integrable]

theorem IsKick.norm_toeplitz_le (hu : IsKick u) : ‖toeplitz kF u‖ ≤ 1 :=
  ContinuousLinearMap.opNorm_le_bound _ zero_le_one fun w =>
    (hu.norm_toeplitz_apply_le kF w).trans_eq (one_mul _).symm

theorem IsKick.norm_seaDet_le_one (hu : IsKick u) : ‖seaDet kF u‖ ≤ 1 :=
  hu.norm_seaMoment_le kF ![] ![]

/-- A phase that stays below `π / 2` is weak. -/
theorem isWeakKick_cis (hf : Integrable f) (h : ∀ x, |f x| ≤ a) (ha : a < Real.pi / 2) :
    IsWeakKick kF fun x => cis (f x) := by
  have hu := isKick_cis hf
  --> hu : IsKick fun x => cis (f x)
  have hc : 0 < Real.cos a := Real.cos_pos_of_mem_Ioo ⟨by linarith [(abs_nonneg _).trans (h 0)], ha⟩
  -- The kick stays within `sin a` of the constant `cos a`, which excites nothing. So
  -- `‖Q u P‖ ≤ sin a`.
  have hle (x) : ‖cis (f x) - Real.cos a‖ ≤ |Real.sin a| := by
    have := Real.cos_le_cos_of_nonneg_of_le_pi (abs_nonneg _) (by linarith [Real.pi_pos]) (h x)
    --> this : Real.cos a ≤ Real.cos |f x|
    rw [← sq_le_sq₀ (norm_nonneg _) (abs_nonneg _), Complex.sq_norm, Complex.normSq_apply, sq_abs]
    --> ⊢ (cis (f x) - ↑(Real.cos a)).re * (cis (f x) - ↑(Real.cos a)).re + (cis (f x) - ↑(Real.cos a)).im * (cis (f x) - ↑(Real.cos a)).im ≤ Real.sin a ^ 2
    simp only [cis, Complex.sub_re, Complex.sub_im, Complex.exp_ofReal_mul_I_re,
      Complex.exp_ofReal_mul_I_im, Complex.ofReal_re, Complex.ofReal_im, Real.cos_abs] at this ⊢
    --> this : Real.cos a ≤ Real.cos (f x)
    --> ⊢ (Real.cos (f x) - Real.cos a) * (Real.cos (f x) - Real.cos a) + (Real.sin (f x) - 0) * (Real.sin (f x) - 0) ≤ Real.sin a ^ 2
    linarith [Real.sin_sq a, Real.sin_sq (f x), mul_le_mul_of_nonneg_left this hc.le]
  have : ‖excitation kF fun x => cis (f x) - Real.cos a‖ ≤ 1 * (|Real.sin a| * 1) :=
    norm_mul_le_of_le norm_one_sub_fermiProj_le
      (norm_mul_le_of_le (norm_mulOp_le (hu.memLp.sub (memLp_top_const _)) hle) norm_fermiProj_le)
  rw [excitation_sub kF hu.memLp (memLp_top_const _), excitation.eq_1 _ fun _ => Real.cos a,
    mulOp_const, smul_one_mul, mul_smul_comm, one_sub_mul, fermiProj_mul_self, sub_self, smul_zero,
    sub_zero, one_mul, mul_one] at this
  --> this : ‖excitation kF fun x => cis (f x)‖ ≤ |Real.sin a|
  exact ⟨hu, by grw [this]; /-> ⊢ |Real.sin a| ^ 2 < 1 -/ linarith [sq_abs (Real.sin a), Real.sin_sq a, pow_pos hc 2]⟩

namespace IsWeakKick

variable (hu : IsWeakKick kF u)
include hu

theorem isUnit : IsUnit (toeplitz kF u) :=
  let ⟨R, h, h', _⟩ := hu.exists_inverse kF le_rfl hu.norm_lt
  ⟨⟨_, R, h, h'⟩, rfl⟩

theorem mul_inverse : toeplitz kF u * seaInverse kF u = 1 := Ring.mul_inverse_cancel _ hu.isUnit

theorem inverse_mul : seaInverse kF u * toeplitz kF u = 1 := Ring.inverse_mul_cancel _ hu.isUnit

/-- A weakly kicked sea isn't orthogonal to the sea. -/
theorem norm_seaDet_pos : 0 < ‖seaDet kF u‖ :=
  norm_pos_iff.2 (hu.seaDet_eq kF ▸ (hu.hasDet kF).fredholmDet_ne_zero hu.isUnit)

theorem amplitude_mul : amplitude kF u * toeplitz kF u = excitation kF u := by
  rw [amplitude, mul_assoc, hu.inverse_mul, mul_one]

/-- The transition density is the diagonal of the pair amplitude. -/
theorem hasDiag_amplitude : HasDiag kF (amplitude kF u) (transitionDensity kF u) := by
  have : excitation kF u = mulOp u * fermiProj kF - fermiProj kF * toeplitz kF u := by
    rw [excitation, one_sub_mul, toeplitz, mul_add, mul_one_sub]
    --> ⊢ mulOp u * fermiProj kF - fermiProj kF * (mulOp u * fermiProj kF) = mulOp u * fermiProj kF - (fermiProj kF - fermiProj kF * fermiProj kF + fermiProj kF * (fermiProj kF * mulOp u * fermiProj kF))
    simp only [← mul_assoc, fermiProj_mul_self, sub_self, zero_add]
  rw [amplitude, this, sub_mul, mul_assoc (fermiProj kF), hu.mul_inverse, mul_one]
  --> ⊢ HasDiag kF (mulOp u * fermiProj kF * seaInverse kF u - fermiProj kF) (transitionDensity kF u)
  exact (hasDiag_sandwich hu.memLp _).sub hasDiag_fermiProj

end IsWeakKick

end Jellium.Kick

end Jellium.Upper.Kick.Transition

section Jellium.Upper.Dipoles.Basic

/-!
# Dipoles, holes and entries

In a density matrix, an electron has one position in the ket and another in the bra. We call this
pair a *dipole*. The pair phase `J` of the trial state then leaves a one-body phase `u` on all other
electrons, which is the dipole's *kick*. On the Fermi sea it acts by `T[u] = P u P`. Removing an
electron from the sea leaves a *hole*, and an *entry* is a matrix element of `T[u]⁻¹` between two
holes.

We solve the sea in the field of one dipole of each length, in standard position, and then move the
solution rigidly. The pair function is `J 0` for parallel spins and `J 1` for opposite ones, and the
Fermi momentum is 1.

## This folder

* `Pairing`, `Inverse`, `Moving` and `Traces` have the algebra of the kicked sea.
* `Coupling` defines the Coulomb energy of two dipoles. `Packets` bounds
  it through positive kernels.
* The other files have tools for the numerics, such as real harmonics.
-/

open MeasureTheory Finset Real Jellium.Kick Jellium.Math
open scoped Shortcuts RealInnerProductSpace

namespace Jellium.Dipoles

/-! ### Placing a dipole -/

/-- The rigid motions of space. -/
abbrev RigidMotion := Space ≃ᵃⁱ[ℝ] Space

/-- A rotation by `θ` about the `y` axis, followed by one by `φ` about the `z` axis. -/
noncomputable def polarRotationFun (θ φ : ℝ) (x : Space) : Space :=
  !₂[cos φ * (cos θ * x 0 + sin θ * x 2) - sin φ * x 1,
    sin φ * (cos θ * x 0 + sin θ * x 2) + cos φ * x 1, cos θ * x 2 - sin θ * x 0]

theorem exists_turn (θ φ : ℝ) : ∃ R : Space ≃ₗᵢ[ℝ] Space, ∀ x, R x = polarRotationFun θ φ x := by
  have linear : IsLinearMap ℝ (polarRotationFun θ φ) := by
    constructor <;> intros <;> ext i <;> fin_cases i <;> simp [polarRotationFun] <;> grind
  have inner (x y : Space) : ⟪polarRotationFun θ φ x, polarRotationFun θ φ y⟫ = ⟪x, y⟫ := by
    simp only [inner_space, polarRotationFun, Matrix.cons_val]
    --> ⊢ (cos φ * (cos θ * x.ofLp 0 + sin θ * x.ofLp 2) - sin φ * x.ofLp 1) * (cos φ * (cos θ * y.ofLp 0 + sin θ * y.ofLp 2) - sin φ * y.ofLp 1) + (sin φ * (cos θ * x.ofLp 0 + sin θ * x.ofLp 2) + cos φ * x.ofLp 1) * (sin φ * (cos θ * y.ofLp 0 + sin θ * y.ofLp 2) + cos φ * y.ofLp 1) + (cos θ * x.ofLp 2 - sin θ * x.ofLp 0) * (cos θ * y.ofLp 2 - sin θ * y.ofLp 0) = x.ofLp 0 * y.ofLp 0 + x.ofLp 1 * y.ofLp 1 + x.ofLp 2 * y.ofLp 2
    grind [sin_sq θ, sin_sq φ]
  exact ⟨((linear.mk' _).isometryOfInner inner).toLinearIsometryEquiv rfl, fun _ => rfl⟩

/-- `polarRotationFun`, as an isometry. -/
noncomputable def polarRotation (θ φ : ℝ) : Space ≃ₗᵢ[ℝ] Space := (exists_turn θ φ).choose

theorem polarRotation_apply (θ φ : ℝ) (x : Space) : polarRotation θ φ x = polarRotationFun θ φ x :=
  (exists_turn θ φ).choose_spec x

/-- The dipole of length `d` in standard position. -/
noncomputable def upright (d : ℝ) : Dipole := (onAxis (d / 2), onAxis (-d / 2))

/-- The dipole of length `d`, moved by `g`. -/
noncomputable def dipole (g : RigidMotion) (d : ℝ) : Dipole := (g (upright d).1, g (upright d).2)

/-! ### Overlaps -/

/-- The bilinear overlap of `u` moved by `g` with `v` moved by `g'`. -/
noncomputable def overlap (g g' : RigidMotion) (u v : Space → ℂ) : ℂ :=
  ∫ z, u (g.symm z) * v (g'.symm z)

/-- `1`, `√2 cos mφ` (for `t = 0`) or `√2 sin mφ` (for `t = 1`). -/
noncomputable def azimuth (m t : ℕ) (φ : ℝ) : ℝ :=
  (if m = 0 then 1 else √2) * if t = 0 then cos (m * φ) else sin (m * φ)

/-- The orthonormal real spherical harmonic that is proportional to `azimuth m t`. -/
noncomputable def realY (l m t : ℕ) (x : Space) : ℝ :=
  (if m = 0 then 1 else √2) * if t = 0 then (solidY l m x).re else (solidY l m x).im

/-! ### The correlation of two dipoles -/

/-- The pair function, indexed by two spins. -/
def bySpins (J : ℕ → Space → ℝ) (σ τ : Bool) : Space → ℝ := J (if σ = τ then 0 else 1)

/-- The bilinear pairing of two orbitals, for which the sea and all kicks are symmetric. -/
noncomputable def pairing (v w : Orbital) : ℂ := ∫ x, v.toFun x * w.toFun x

/-- The normalised hole at `y`. -/
noncomputable def freeHole (y : Space) : Orbital := ((√(fermiKernel 1 0))⁻¹ : ℂ) • fermiVec 1 y

/-- The entry `G(x, y)` of `T[u]⁻¹` between the holes at `x` and `y`. Times the determinant and the
density, it gives the one-body density matrix. -/
noncomputable def green (u : Space → ℂ) (x y : Space) : ℂ :=
  pairing (freeHole x) (seaInverse 1 u (freeHole y))

/-- The entry between the ends of a dipole, in its own field. -/
noncomputable def ownEntry (J : ℕ → Space → ℝ) (A : Dipole) : ℂ :=
  green (dipoleKick (J 0) A) A.1 A.2

end Jellium.Dipoles

end Jellium.Upper.Dipoles.Basic

section Jellium.Upper.Kick.Symbol

/-!
# How a smooth multiplier acts on a density wave

A Fourier multiplier `V(k)` changes a one-body density matrix `γ(x, y)` to `V γ V†`. This commutes
with translations, so we may treat each wave `exp (i q (x + y) / 2) f(x - y)` by itself. Such a
kernel links the momenta `k + q/2` and `k - q/2`. So the Fourier transform of `f` is just multiplied
by `V(k + q/2) conj V(k - q/2)`, which is `IsSymbol.conjugateBy_eq_multiply`.

The function `f` is bounded, but need not be integrable. So we never transform it, and apply every
multiplier as a convolution. For that, `V - 1` must be a Schwartz function.
-/

open MeasureTheory Jellium.Math
open scoped Shortcuts ComplexConjugate Real

namespace Jellium.Kick

variable {f g g' V : Space → ℂ}

/-- The kernel of the multiplier `g(k)`, so that `(g f)(x) = ∫ kernelOf g d * f (x + d)`. For an
even `g` it is the inverse Fourier transform. -/
noncomputable def kernelOf (g : Space → ℂ) (d : Space) : ℂ := (((2 * π) ^ 3)⁻¹ : ℝ) * hat g d

/-- The value at the origin of `g(k)` applied to `f`. -/
noncomputable def multiplyAtZero (g f : Space → ℂ) : ℂ := ∫ d, kernelOf g d * f d

theorem isSchwartz_kernelOf (hg : IsSchwartz g) : IsSchwartz (kernelOf g) := hg.hat.const_mul _

/-- Fourier's inversion formula. -/
theorem hat_kernelOf (hg : IsSchwartz g) (k : Space) : hat (kernelOf g) k = g (-k) := by
  unfold kernelOf
  --> ⊢ hat (fun d => ↑((2 * π) ^ 3)⁻¹ * hat g d) k = g (-k)
  rw [hat_const_mul, hg.hat_hat, Complex.ofReal_inv, inv_mul_cancel_left₀ (by simp)]

theorem _root_.Jellium.Math.IsBdd.multiplyAtZero_add (hf : IsBdd f) (hg : IsSchwartz g)
    (hg' : IsSchwartz g') :
    multiplyAtZero (fun k => g k + g' k) f = multiplyAtZero g f + multiplyAtZero g' f := by
  refine .trans ?_ (integral_add (hf.integrable_mul (isSchwartz_kernelOf hg).integrable)
    (hf.integrable_mul (isSchwartz_kernelOf hg').integrable))
  --> ⊢ multiplyAtZero (fun k => g k + g' k) f = ∫ (a : Space), kernelOf g a * f a + kernelOf g' a * f a
  simp only [multiplyAtZero, kernelOf, hat_add hg.integrable hg'.integrable, mul_add, add_mul]

/-- The multiplier `V(k)`, which tends to 1, applied to `f`. -/
noncomputable def multiply (V f : Space → ℂ) (d : Space) : ℂ :=
  f d + multiplyAtZero (V · - 1) fun s => f (d + s)

theorem _root_.Jellium.Math.IsBdd.multiplyAtZero_shift (hf : IsBdd f) (hg : IsSchwartz g) :
    IsBdd fun d => multiplyAtZero g fun s => f (d + s) :=
  (hf.comp _ measurable_add).avg ⟨volume, _, (isSchwartz_kernelOf hg).integrable⟩

theorem _root_.Jellium.Math.IsBdd.multiply (hf : IsBdd f) (hV : IsSchwartz (V · - 1)) :
    IsBdd (multiply V f) :=
  hf.add (hf.multiplyAtZero_shift hV)

theorem isSchwartz_mul_symbol (hg : IsSchwartz g) (hV : IsSchwartz (V · - 1)) :
    IsSchwartz fun k => g k * V k :=
  (hg.add (hg.mul hV)).congr fun _ => by ring

/-- Two Fourier multipliers in succession act as their product. -/
theorem _root_.Jellium.Math.IsBdd.multiplyAtZero_multiply (hf : IsBdd f) (hg : IsSchwartz g)
    (hV : IsSchwartz (V · - 1)) :
    multiplyAtZero g (Kick.multiply V f) = multiplyAtZero (fun k => g k * V k) f := by
  have i₁ := (isSchwartz_kernelOf hg).integrable
  --> i₁ : Integrable (kernelOf g) volume
  have i₂ := (hf.comp Prod.fst).integrable_mul
    (i₁.convolution_integrand (.mul ℂ ℂ) (isSchwartz_kernelOf hV).integrable)
  --> i₂ : Integrable (fun x => ((ContinuousLinearMap.mul ℂ ℂ) (kernelOf g x.2)) (kernelOf (fun x => V x - 1) (x.1 - x.2)) * f x.1) (volume.prod volume)
  simp only [ContinuousLinearMap.mul_apply'] at i₂
  -- The kernel of a product is the convolution of the kernels.
  --> i₂ : Integrable (fun x => kernelOf g x.2 * kernelOf (fun x => V x - 1) (x.1 - x.2) * f x.1) (volume.prod volume)
  have hconv (x) : ∫ d, kernelOf g d * kernelOf (V · - 1) (x - d) =
      kernelOf (fun k => g k * (V k - 1)) x := by
    have h := integral_hat_sub_mul hV.integrable i₁.comp_neg (-x)
    --> h : ∫ (x_1 : Space), hat (fun x => V x - 1) (x_1 - -x) * kernelOf g (-x_1) = hat (fun k => (V k - 1) * hat (fun t => kernelOf g (-t)) k) (- -x)
    rw [← integral_neg_eq_self] at h
    --> h : ∫ (x_1 : Space), hat (fun x => V x - 1) (-x_1 - -x) * kernelOf g (- -x_1) = …
    simp only [hat_comp_neg, hat_kernelOf hg, neg_neg, neg_sub_neg, mul_comm _ (g _)] at h
    --> h : ∫ (x_1 : Space), hat (fun x => V x - 1) (x - x_1) * kernelOf g x_1 = hat (fun k => g k * (V k - 1)) x
    simp only [kernelOf.eq_1 (V · - 1), mul_rotate' (kernelOf g _), integral_const_mul,
      h, kernelOf.eq_1 _ x]
  rw [show (fun k => g k * V k) = fun k => g k + g k * (V k - 1) by ext; /-> x✝ : Space  ⊢ g x✝ * V x✝ = g x✝ + g x✝ * (V x✝ - 1) -/ ring,
    hf.multiplyAtZero_add hg (hg.mul hV), multiplyAtZero]
  --> ⊢ ∫ (d : Space), kernelOf g d * multiply V f d = multiplyAtZero g f + multiplyAtZero (fun x => g x * (V x - 1)) f
  simp only [Kick.multiply, mul_add]
  --> ⊢ (∫ (d : Space), kernelOf g d * f d + kernelOf g d * multiplyAtZero (fun x => V x - 1) fun s => f (d + s)) = …
  rw [integral_add (hf.integrable_mul i₁) ((hf.multiplyAtZero_shift hV).integrable_mul i₁)]
  --> ⊢ ∫ (a : Space), kernelOf g a * f a ∂volume + ∫ (a : Space), kernelOf g a * multiplyAtZero (fun x => V x - 1) fun s => f (a + s) ∂volume = …
  simp only [multiplyAtZero, add_right_inj, ← hconv, ← integral_mul_const]
  --> ⊢ ∫ (a : Space), kernelOf g a * ∫ (d : Space), kernelOf (fun x => V x - 1) d * f (a + d) ∂volume = ∫ (d : Space) (a : Space), kernelOf g a * kernelOf (fun x => V x - 1) (d - a) * f d
  rw [integral_integral_swap i₂]
  --> ⊢ … = ∫ (y : Space) (x : Space), kernelOf g y * kernelOf (fun x => V x - 1) (x - y) * f x
  refine integral_congr_ae (.of_forall fun d => .trans ?_ (integral_add_left_eq_self _ d))
  --> d : Space
  --> ⊢ (fun a => …) d = ∫ (x : Space), kernelOf g d * kernelOf (fun x => V x - 1) (d + x - d) * f (d + x) ∂volume
  simp only [add_sub_cancel_left, mul_assoc, integral_const_mul]

/-- The multiplier that conjugation by `V` induces on a density wave `q`. -/
noncomputable def pairSymbol (V : Space → ℂ) (q k : Space) : ℂ :=
  V (k + (2⁻¹ : ℝ) • q) * conj (V (k + -((2⁻¹ : ℝ) • q)))

theorem isSchwartz_conj_sub_one (hV : IsSchwartz (V · - 1)) (p : Space) :
    IsSchwartz fun k => conj (V (k + p)) - 1 :=
  (hV.comp_add p).conjugate.congr fun _ => by rw [map_sub, map_one]

/-- A bounded kernel that depends on its midpoint like the plane wave `q`. -/
structure IsBloch (q : Space) (f : Dipole → ℂ) : Prop extends IsBdd f where
  translate : ∀ a d, f ((a, a) + d) = fourierWave q (-a) * f d

/-- The kernel of `W f W†`, where `W` acts by convolution. -/
noncomputable def conjugateBy (W : Weight Space) (f : Dipole → ℂ) (d : Dipole) : ℂ :=
  W.pair.avg fun p => f (d - p)

@[fun_prop]
theorem measurable_centred : Measurable centred :=
  Continuous.measurable (by unfold centred; /-> ⊢ Continuous fun d => (2⁻¹ • d, -(2⁻¹ • d)) -/ fun_prop)

theorem centred_zero : centred 0 = 0 := by simp [centred]

/-- `V` is an even unitary multiplier that differs from 1 by a Schwartz function. -/
structure IsSymbol (V : Space → ℂ) : Prop where
  schwartz : IsSchwartz (V · - 1)
  even : ∀ k, V (-k) = V k
  norm_eq : ∀ k, ‖V k‖ = 1

namespace IsSymbol

variable (hV : IsSymbol V) {q : Space} {F : Dipole → ℂ}
include hV

open Classical in
/-- The kernel of `V`, a delta function plus a Schwartz function. -/
noncomputable def weight : Weight Space :=
  ⟨.dirac 0 + volume, fun s => if s = 0 then 1 else kernelOf (V · - 1) s,
    (integrable_dirac enorm_lt_top).add_measure ((isSchwartz_kernelOf hV.schwartz).integrable.congr
      ((volume.ae_ne 0).mono fun _ h => (ite_eq_right h).symm))⟩

/-- Integrating against the kernel of `V`. -/
theorem avg_weight (hf : IsBdd f) : hV.weight.avg f = f 0 + multiplyAtZero (V · - 1) f := by
  obtain ⟨h₁, h₂⟩ := integrable_add_measure.1 (hf.integrable_mul hV.weight.integrable)
  --> h₁ : Integrable (fun x => hV.weight.density x * f x) (Measure.dirac 0)
  --> h₂ : Integrable (fun x => hV.weight.density x * f x) volume
  refine (integral_add_measure h₁ h₂).trans (congrArg₂ HAdd.hAdd (by simp [weight]) ?_)
  --> ⊢ ∫ (x : Space), hV.weight.density x * f x ∂volume = multiplyAtZero (fun x => V x - 1) f
  exact integral_congr_ae ((volume.ae_ne 0).mono fun _ h => by simp only [weight, ite_eq_right h])

attribute [irreducible] weight

omit hV in
theorem _root_.Jellium.Kick.isBdd_fourierWave (p : Space) : IsBdd (fourierWave p) :=
  ⟨by fun_prop, 1, fun _ => (norm_fourierWave _ _).le⟩

/-- The kernel of a unimodular multiplier is a unitary weight. -/
theorem isUnitary : hV.weight.IsUnitary := fun k => by
  --> ⊢ ‖hV.weight.avg fun s => Complex.exp (↑(inner ℝ s k) * Complex.I)‖ = 1
  rw [Weight.avg_congr _ (g := fourierWave (-k)) fun s => by simp [fourierWave, real_inner_comm],
    hV.avg_weight (isBdd_fourierWave _)]
  --> ⊢ ‖fourierWave (-k) 0 + multiplyAtZero (fun x => V x - 1) (fourierWave (-k))‖ = 1
  simp only [multiplyAtZero, mul_comm (kernelOf ..)]
  --> ⊢ ‖fourierWave (-k) 0 + ∫ (d : Space), fourierWave (-k) d * kernelOf (fun x => V x - 1) d‖ = 1
  rw [← hat, hat_kernelOf hV.schwartz, fourierWave_zero, add_sub_cancel, hV.norm_eq]

/-- On a kernel that carries the momentum `q`, the multiplier acts as `V(k + q / 2)` times the
conjugate of `V(k - q / 2)`. -/
theorem conjugateBy_centred (hF : IsBloch q F) (r : Space) :
    conjugateBy hV.weight F (centred r) =
      multiply (fun k => V (k + (2⁻¹ : ℝ) • q))
        (multiply (fun k => conj (V (k + -((2⁻¹ : ℝ) • q)))) fun d => F (centred d)) r := by
  have hf := hF.1.comp centred
  -- Moving an end changes the dipole, and moves its midpoint by half as much.
  --> hf : IsBdd fun y => F (centred y)
  have h (s t) : F (centred r - (s, t)) = fourierWave ((2⁻¹ : ℝ) • q) s *
      (fourierWave ((2⁻¹ : ℝ) • q) t * F (centred (r + -s + t))) := by
    rw [← mul_assoc, ← fourierWave_add, fourierWave_smul, ← neg_neg (_ • _), ← hF.translate]
    --> ⊢ F (centred r - (s, t)) = F ((-(2⁻¹ • (s + t)), -(2⁻¹ • (s + t))) + centred (r + -s + t))
    exact congrArg F (by
      --> ⊢ centred r - (s, t) = (-(2⁻¹ • (s + t)), -(2⁻¹ • (s + t))) + centred (r + -s + t)
      simp only [centred, Prod.mk_sub_mk, Prod.mk_add_mk, Prod.mk.injEq]; /-> ⊢ 2⁻¹ • r - s = -(2⁻¹ • (s + t)) + 2⁻¹ • (r + -s + t) ∧ -(2⁻¹ • r) - t = -(2⁻¹ • (s + t)) + -(2⁻¹ • (r + -s + t)) -/ constructor <;> module)
  generalize (2⁻¹ : ℝ) • q = p at h
  --> p : Space
  --> h : ∀ (s t : Space), F (centred r - (s, t)) = fourierWave p s * (fourierWave p t * F (centred (r + -s + t)))
  --> ⊢ conjugateBy hV.weight F (centred r) = multiply (fun k => V (k + p)) (multiply (fun k => (starRingEnd ℂ) (V (k + -p))) fun d => F (centred d)) r
  have hev (s) : hat (V · - 1) (-s) = hat (V · - 1) s := by simp only [← hat_comp_neg, hV.even]
  -- The plane wave shifts the argument of the multiplier. We show this first for the bra, and then
  -- for the ket.
  have hinner (d) : conj (hV.weight.avg fun t => conj (fourierWave p t * F (centred (d + t)))) =
      multiply (fun k => conj (V (k + -p))) (fun d => F (centred d)) d := by
    rw [hV.avg_weight ((isBdd_fourierWave p).mul (hf.comp (d + ·))).conjugate]
    --> ⊢ (starRingEnd ℂ) ((starRingEnd ℂ) (fourierWave p 0 * F (centred (d + 0))) + multiplyAtZero (fun x => V x - 1) fun x => (starRingEnd ℂ) (fourierWave p x * F (centred (d + x)))) = …
    have hc (s) := conj_hat (V · - 1) (-s)
    --> hc : ∀ (s : Space), (starRingEnd ℂ) (hat (fun x => V x - 1) (-s)) = hat (fun q => (starRingEnd ℂ) (V q - 1)) (- -s)
    simp only [hev, neg_neg, map_sub, map_one] at hc
    --> hc : ∀ (s : Space), (starRingEnd ℂ) (hat (fun x => V x - 1) s) = hat (fun q => (starRingEnd ℂ) (V q) - 1) s
    simp only [multiply, multiplyAtZero, map_add, ← integral_conj, map_mul, Complex.conj_conj,
      fourierWave_zero, one_mul, add_zero, kernelOf, Complex.conj_ofReal, hc,
      hat_comp_add fun k => conj (V k) - 1, neg_neg, fourierWave_comm _ p, mul_assoc,
      mul_left_comm (hat ..)]
  rw [conjugateBy, (hF.1.comp (centred r - ·)).avg_pair]
  --> ⊢ (hV.weight.avg fun s => (starRingEnd ℂ) (hV.weight.avg fun t => (starRingEnd ℂ) (F (centred r - (s, t))))) = …
  simp only [h, map_mul _ _ (_ * _ : ℂ), Weight.avg_const_mul, map_mul _ (conj _ : ℂ),
    Complex.conj_conj, hinner]
  --> ⊢ (hV.weight.avg fun s => fourierWave p s * multiply … (fun d => F (centred d)) (r + -s)) = multiply (fun k => V (k + p)) (multiply (fun k => (starRingEnd ℂ) (V (k + -p))) fun d => F (centred d)) r
  rw [hV.avg_weight ((isBdd_fourierWave p).mul
      ((hf.multiply (isSchwartz_conj_sub_one hV.schwartz _)).comp (r + -·))),
    multiplyAtZero, ← integral_neg_eq_self, multiply.eq_1 _ _ r]
  --> ⊢ fourierWave p 0 * multiply (fun x => (starRingEnd ℂ) (V (x + -p))) (fun y => F (centred y)) (r + -0) + ∫ (x : Space), kernelOf (fun x => V x - 1) (-x) * (fourierWave p (-x) * multiply (fun x => (starRingEnd ℂ) (V (x + -p))) (fun y => F (centred y)) (r + - -x)) = multiply … (fun d => F (centred d)) r + multiplyAtZero (fun x => V (x + p) - 1) fun s => multiply … (fun d => F (centred d)) (r + s)
  simp only [multiplyAtZero, fourierWave_zero, one_mul, neg_zero, add_zero, neg_neg, kernelOf, hev,
    hat_comp_add (V · - 1), fourierWave_comm _ (-p), fourierWave_neg, mul_assoc,
    mul_left_comm (hat ..)]

/-- On a density wave, conjugation by `V` is a multiplier in the relative momentum. -/
theorem conjugateBy_eq_multiply (hF : IsBloch q F) (r : Space) :
    conjugateBy hV.weight F (centred r) = multiply (pairSymbol V q) (fun d => F (centred d)) r := by
  have hf := hF.1.comp fun s => centred (r + s)
  --> hf : IsBdd fun y => F (centred (r + y))
  have h := isSchwartz_conj_sub_one hV.schwartz (-((2⁻¹ : ℝ) • q))
  --> h : IsSchwartz fun k => (starRingEnd ℂ) (V (k + -(2⁻¹ • q))) - 1
  have h₁ := hV.schwartz.comp_add ((2⁻¹ : ℝ) • q)
  --> h₁ : IsSchwartz fun x => V (x + 2⁻¹ • q) - 1
  have h₂ := hf.multiplyAtZero_multiply h₁ h
  --> h₂ : multiplyAtZero (fun x => V (x + 2⁻¹ • q) - 1) (multiply (fun x => (starRingEnd ℂ) (V (x + -(2⁻¹ • q)))) fun y => F (centred (r + y))) = multiplyAtZero (fun k => (V (k + 2⁻¹ • q) - 1) * (starRingEnd ℂ) (V (k + -(2⁻¹ • q)))) fun y => F (centred (r + y))
  unfold multiply at h₂
  --> h₂ : (multiplyAtZero (fun x => V (x + 2⁻¹ • q) - 1) fun d => (fun y => F (centred (r + y))) d + multiplyAtZero (fun x => … x - 1) fun s => (fun y => F (centred (r + y))) (d + s)) = …
  simp only [hV.conjugateBy_centred hF, multiply, add_assoc, h₂]
  --> ⊢ F (centred r) + ((multiplyAtZero (fun x => (starRingEnd ℂ) (V (x + -(2⁻¹ • q))) - 1) fun s => F (centred (r + s))) + multiplyAtZero (fun k => (V (k + 2⁻¹ • q) - 1) * (starRingEnd ℂ) (V (k + -(2⁻¹ • q)))) fun s => F (centred (r + s))) = F (centred r) + multiplyAtZero (fun x => pairSymbol V q x - 1) fun s => F (centred (r + s))
  rw [← hf.multiplyAtZero_add h (isSchwartz_mul_symbol h₁ h)]
  --> ⊢ (F (centred r) + multiplyAtZero (fun k => … - 1 + (V (k + 2⁻¹ • q) - 1) * (starRingEnd ℂ) (V (k + -(2⁻¹ • q)))) fun y => F (centred (r + y))) = …
  simp only [pairSymbol, sub_one_mul, sub_add_sub_cancel']

end IsSymbol

end Jellium.Kick

end Jellium.Upper.Kick.Symbol

section Jellium.Upper.Kick.Spectral

/-!
# Bloch transforms of short-ranged kernels

A kernel `f(x, y)` is a function of a *dipole*, the pair of its arguments. A Fourier transform over
the translations of that dipole picks out the part of `f` that transfers the momentum `q`. This is a
density wave, on which `Symbol.lean` can apply a Fourier multiplier. We show that the transform
commutes with convolutions (`shortRange_avg`), and that the moments of the sea are measurable enough
for it.
-/

open MeasureTheory Filter Topology Jellium.Math
open scoped Shortcuts ComplexConjugate ComplexOrder ComplexInnerProductSpace Real

namespace Jellium.Kick

/-- The Fourier transform of `f` with respect to translations of the dipole. -/
noncomputable def bloch (f : Dipole → ℂ) (q : Space) (d : Dipole) : ℂ :=
  hat (fun r => f ((r, r) + d)) q

/-- `f` is integrable over the translations of any dipole, with norm at most `C`. -/
def ShortRange (C : ℝ) (f : Dipole → ℂ) : Prop :=
  ∀ d, Integrable (fun r => f ((r, r) + d)) ∧ ∫ r, ‖f ((r, r) + d)‖ ≤ C

variable {C : ℝ} {f : Dipole → ℂ} {q : Space}

/-- The transform at `q` is bounded, and depends on the dipole's midpoint like a plane wave. -/
theorem ShortRange.isBloch (h : ShortRange C f) (hm : Measurable f) (q : Space) :
    IsBloch q (bloch f q) :=
  ⟨⟨by unfold bloch; fun_prop, C, fun d => (norm_hat_le _ _).trans (h d).2⟩,
    fun a d => by simp only [bloch, ← hat_comp_add, ← add_assoc, Prod.mk_add_mk]⟩

/-- If we displace the ends of kernels `f s` by `D s`, and integrate against a complex measure, the
result still has a short range. This operation commutes with the transform. -/
theorem shortRange_avg {S : Type} [MeasurableSpace S] (W : Weight S) (f : S → Dipole → ℂ)
    (D : S → Dipole)
    (hm : Measurable fun p : S × Dipole => f p.1 (p.2 - D p.1)) (h : ∀ s, ShortRange C (f s)) :
    ShortRange (W.mass * C) (fun d => W.avg fun s => f s (d - D s)) ∧
    ∀ q d, bloch (fun d => W.avg fun s => f s (d - D s)) q d =
      W.avg fun s => bloch (f s) q (d - D s) := by
  have hm' (d) := hm.fun_comp (f := fun p : S × Space => (p.1, (p.2, p.2) + d)) (by fun_prop)
  --> hm' : ∀ (d : Space × Space), Measurable fun x => f (x.1, (x.2, x.2) + d).1 ((x.1, (x.2, x.2) + d).2 - D (x.1, (x.2, x.2) + d).1)
  simp only [ShortRange, bloch, hat, add_sub_assoc, ← Weight.avg_const_mul] at hm' ⊢
  --> hm' : ∀ (d : Space × Space), Measurable fun x => f x.1 ((x.2, x.2) + (d - D x.1))
  --> ⊢ (∀ (d : Space × Space), Integrable (fun r => W.avg fun s => f s ((r, r) + (d - D s))) volume ∧ ∫ (r : Space), ‖W.avg fun s => f s ((r, r) + (d - D s))‖ ≤ W.mass * C) ∧ ∀ (q : Space) (d : Dipole), (∫ (x : Space), W.avg fun s => fourierWave q x * f s ((x, x) + (d - D s))) = W.avg fun s => ∫ (x : Space), fourierWave q x * f s ((x, x) + (d - D s))
  exact ⟨fun d => (W.integral_avg (hm' d) fun s => h s _).imp_right And.left, fun q d =>
    (W.integral_avg (F := fun s r => fourierWave q r * f s ((r, r) + (d - D s)))
      (.fun_mul (by fun_prop) (hm' d)) fun s => ⟨integrable_fourierWave_mul (h s _).1, by
        --> q : Space;  d : Dipole;  s : S
        --> ⊢ ∫ (y : Space), ‖fourierWave q y * f s ((y, y) + (d - D s))‖ ∂volume ≤ ?m.212 q d
        simpa only [norm_mul, norm_fourierWave, one_mul] using (h s _).2⟩).2.2⟩

/-- The moments of a measurable family of kicks are measurable and bounded. -/
theorem isBdd_seaMoment {X : Type} [MeasurableSpace X] {u : X → Space → ℂ} (hu : ∀ p, IsKick (u p))
    (hm : Measurable fun p : X × Space => u p.1 p.2) {k : ℕ} {x : X → Fin k → Space}
    (hx : Measurable x) : IsBdd fun p => seaMoment 1 (u p) (x p) (x p) := by
  refine ⟨?_, _, fun p => (hu p).norm_seaMoment_le 1 _ _⟩
  --> ⊢ Measurable fun p => seaMoment 1 (u p) (x p) (x p)
  rw [funext fun p => (hu p).seaMoment_eq_minorDet 1 (x p) (x p)]
  -- A Fredholm minor is a limit of finite determinants, whose entries are measurable.
  --> ⊢ Measurable fun p => minorDet (toeplitz 1 (u p)) (fun j => fermiVec 1 (x p j)) fun j => fermiVec 1 (x p j)
  refine measurable_of_tendsto_metrizable' atTop (fun s => ?_)
    (tendsto_pi_nhds.2 fun p => ((hu p).hasDet 1).tendsto_borderedDet _ _)
  --> s : Finset (BasisIndex Orbital)
  --> ⊢ Measurable fun p => borderedDet (finiteSection s (toeplitz 1 (u p))) (fun j i => ⟪fixedBasis ↑i, fermiVec 1 (x p j)⟫) fun j i => ⟪fermiVec 1 (x p j), fixedBasis ↑i⟫
  have h₁ (v : Orbital) : Measurable (⟪fermiVec 1 ·, v⟫) := Continuous.measurable (by fun_prop)
  have h₂ (v : Orbital) : Measurable (⟪v, fermiVec 1 ·⟫) := Continuous.measurable (by fun_prop)
  simp only [borderedDet, Matrix.det_apply', (hu _).toeplitz_eq, finiteSection, add_apply,
    inner_add_right, (isFrame_fermiVec 1).inner_mixture (hu _).integrable]
  --> ⊢ Measurable fun p => ∑ σ, ↑↑(Equiv.Perm.sign σ) * ∏ i, Matrix.fromBlocks (Matrix.of fun i j => ⟪fixedBasis ↑i, 1 (fixedBasis ↑j)⟫ + ∫ (x : Space), (u p x - 1) * (⟪fermiVec 1 x, fixedBasis ↑j⟫ * ⟪fixedBasis ↑i, fermiVec 1 x⟫) ∂volume) (Matrix.of fun j i => ⟪fixedBasis ↑i, fermiVec 1 (x p j)⟫).transpose (-Matrix.of …) 0 (σ i) i
  refine Finset.measurable_fun_sum _ fun σ _ =>
    .const_mul (Finset.measurable_fun_prod _ fun j _ => ?_) _
  --> σ : Equiv.Perm (↥s ⊕ Fin k);  x✝¹ : σ ∈ Finset.univ;  j : ↥s ⊕ Fin k;  x✝ : j ∈ Finset.univ
  --> ⊢ Measurable fun p => Matrix.fromBlocks … … … 0 (σ j) j
  rcases σ j with i | i <;> rcases j with j | j <;>
    simp only [Matrix.fromBlocks, Matrix.of_apply, Sum.elim_inl, Sum.elim_inr,
      Matrix.transpose_apply, Matrix.neg_apply]
  --> i j : ↥s;  x✝ : Sum.inl j ∈ Finset.univ  ⊢ Measurable fun p => …
  · exact ((hm.sub_const 1).fun_mul (((h₁ _).fun_mul (h₂ _)).fun_comp
      measurable_snd)).stronglyMeasurable.integral_prod_right'.measurable.const_add _
  --> i : ↥s;  j : Fin k;  x✝ : Sum.inr j ∈ Finset.univ
  --> ⊢ Measurable fun p => ⟪fixedBasis ↑i, fermiVec 1 (x p j)⟫
  exacts [(h₂ _).fun_comp hx.eval, ((h₁ _).fun_comp hx.eval).neg, measurable_const]

end Jellium.Kick

end Jellium.Upper.Kick.Spectral

section Jellium.Upper.Dipoles.Coupling

/-!
# The Coulomb energy of two charges with random orientations

A charge with the axis `n` has the Fourier transform `ρ n q`, and `f n n' r` is the correlation of
two charges whose centres differ by `r`.

The move of the trial state turns each dipole into such a charge. So at fixed lengths of two
dipoles, which we call *shells*, the Coulomb energy is

    coupling ρ ρ' f = mean over n, n' of ∫ d³q / (2π)³ (4π / q²) ρ n q ρ' n' (-q) hat (f n n') q.

We work in momentum space, because there a point charge has a bounded density. This file shows that
the integral converges (`integrable_coupling`), and that it is linear and symmetric.
-/

open MeasureTheory Real Jellium.Kick Jellium.Math
open scoped Shortcuts ComplexConjugate RealInnerProductSpace

namespace Jellium.Dipoles

variable {X Z : Type} [MeasurableSpace X] [MeasurableSpace Z] {μ : Measure X} {ι : Type}
  {s : Finset ι}

/-- A measurable family of functions on space, bounded in `L¹` and `L∞`. -/
structure IsFamily (f : X → Space → ℂ) : Prop where
  isBdd : IsBdd fun p : X × Space => f p.1 p.2
  integral_le : ∃ C, ∀ x, Integrable (f x) ∧ ∫ r, ‖f x r‖ ≤ C

/-- The Fourier transforms of a charge, by its axis. -/
abbrev Charge := Space → Space → ℂ

/-- An axial charge, whose transform is bounded by `C` in a tube. -/
structure IsCharge (κ C : ℝ) (ρ : Charge) : Prop where
  continuous : Continuous fun p : Space × Space => ρ p.1 p.2
  tube : ∀ n, Tube κ (fun _ => C) (ρ n)
  invariant : ∀ (U : Space ≃ₗᵢ[ℝ] Space) n q, ρ (U n) (U q) = ρ n q

theorem integrable_of_isBdd [IsFiniteMeasure μ] {f : X → ℂ} (h : IsBdd f) : Integrable f μ :=
  .of_bound h.measurable.aestronglyMeasurable _ (.of_forall h.bounded.choose_spec)

theorem norm_mean_le [IsProbabilityMeasure μ] {f : X → ℂ} {C : ℝ} (h : ∀ x, ‖f x‖ ≤ C) :
    ‖∫ x, f x ∂μ‖ ≤ C := by
  simpa using norm_integral_le_of_norm_le_const (μ := μ) (.of_forall h)

theorem isBdd_mean [IsProbabilityMeasure μ] {f : Z × X → ℂ} (h : IsBdd f) :
    IsBdd fun z => ∫ x, f (z, x) ∂μ :=
  ⟨h.measurable.stronglyMeasurable.integral_prod_right'.measurable,
    h.bounded.imp fun _ h _ => norm_mean_le fun _ => h _⟩

theorem isBdd_indicator {t : Set X} (ht : MeasurableSet t) : IsBdd (t.indicator fun _ => 1) :=
  ⟨measurable_const.indicator ht, ‖(1 : ℂ)‖, norm_indicator_le_norm_self _⟩

@[fun_prop]
theorem measurable_coulombHat : Measurable coulombHat := by unfold coulombHat; /-> ⊢ Measurable fun q => 4 * π / ‖q‖ ^ 2 -/ fun_prop

theorem integrable_coulombHat_parts {a : ℝ} (ha : 0 < a) :
    Integrable (fun q : Space => if ‖q‖ ≤ a then coulombHat q else 0) ∧
    Integrable fun q : Space => if ‖q‖ ≤ a then 0 else coulombHat q ^ 2 :=
  ⟨.of_integral_ne_zero (by rw [integral_coulombHat_near ha]; /-> ⊢ (4 * π) ^ 2 * a ≠ 0 -/ positivity),
    .of_integral_ne_zero (by rw [integral_coulombHat_far ha]; /-> ⊢ (4 * π) ^ 3 / a ≠ 0 -/ positivity)⟩

/-- The potential of the charge with the transform `c`, integrated against `f`. -/
noncomputable def interaction (c f : Space → ℂ) : ℂ :=
  (((2 * π) ^ 3)⁻¹ : ℝ) * ∫ q, coulombHat q * c q * hat f q

namespace IsFamily

variable {f g c : X → Space → ℂ} (h : IsFamily f)
include h

theorem integrable (x : X) : Integrable (f x) := (h.integral_le.choose_spec x).1

theorem comp (T : Z → X) (hT : Measurable T := by fun_prop) : IsFamily fun z => f (T z) :=
  ⟨h.isBdd.comp fun p : Z × Space => (T p.1, p.2), h.integral_le.imp fun _ h _ => h _⟩

theorem add (h' : IsFamily g) : IsFamily fun x r => f x r + g x r :=
  have ⟨⟨_, b⟩, _, b'⟩ := And.intro h.integral_le h'.integral_le
  ⟨h.isBdd.add h'.isBdd, _, fun x => ⟨(b x).1.add (b' x).1,
    ((integral_mono ((b x).1.add (b' x).1).norm
      ((b x).1.norm.add (b' x).1.norm) fun _ => norm_add_le _ _).trans_eq
      (integral_add (b x).1.norm (b' x).1.norm)).trans (add_le_add (b x).2 (b' x).2)⟩⟩

theorem mul {φ : Space → ℂ} (hφ : IsBdd φ) : IsFamily fun x r => φ r * f x r :=
  have ⟨⟨_, b⟩, D, hD⟩ := And.intro h.integral_le hφ.bounded
  have i (x) := (b x).1.bdd_mul hφ.measurable.aestronglyMeasurable (.of_forall hD)
  ⟨(hφ.comp Prod.snd).mul h.isBdd, _, fun x =>
    ⟨i x, ((integral_mono (i x).norm ((b x).1.norm.const_mul D)
      fun r => norm_mul_le_of_le (hD r) le_rfl).trans_eq (integral_const_mul ..)).trans
      (mul_le_mul_of_nonneg_left (b x).2 ((norm_nonneg _).trans (hD 0)))⟩⟩

theorem sub (h' : IsFamily g) : IsFamily fun x r => f x r - g x r := by
  simpa only [neg_one_mul, sub_eq_add_neg] using h.add (h'.mul (.const (-1)))

omit h in
theorem sum {f : ι → X → Space → ℂ} (h : ∀ i ∈ s, IsFamily (f i)) :
    IsFamily fun x r => ∑ i ∈ s, f i x r := by
  simpa only [Finset.sum_fn] using
    s.sum_induction f IsFamily (fun _ _ => add) ⟨.const 0, 0, by simp⟩ h

theorem isBdd_hat : IsBdd fun p : X × Space => hat (f p.1) p.2 :=
  ⟨measurable_hat (h.comp Prod.fst).isBdd.measurable measurable_snd,
    h.integral_le.imp fun _ h _ => (norm_hat_le _ _).trans (h _).2⟩

/-- The Coulomb integral converges absolutely. -/
theorem integrable_prod [SFinite μ] {w : X → ℝ} (hc : Measurable fun p : X × Space => c p.1 p.2)
    (hw : Integrable w μ) (hcw : ∀ x q, ‖c x q‖ ≤ w x) :
    Integrable (fun p => coulombHat p.2 * c p.1 p.2 * hat (f p.1) p.2) (μ.prod volume) := by
  obtain ⟨⟨-, B, hB⟩, C, hC⟩ := id h
  --> B : ℝ;  hB : ∀ (x : X × Space), ‖f x.1 x.2‖ ≤ B;  C : ℝ
  --> hC : ∀ (x : X), Integrable (f x) volume ∧ ∫ (r : Space), ‖f x r‖ ≤ C
  obtain ⟨i₁, i₂⟩ := integrable_coulombHat_parts one_pos
  --> i₁ : Integrable (fun q => if ‖q‖ ≤ 1 then coulombHat q else 0) volume
  --> i₂ : Integrable (fun q => if ‖q‖ ≤ 1 then 0 else coulombHat q ^ 2) volume
  have hn (x) := (NormLe.of_sq_le (a := B * C) (hC x).1.1 ((hC x).1.norm.const_mul B)
    (.of_forall fun r => by linear_combination ‖f x r‖ * hB (x, r))
    ((integral_const_mul ..).trans_le
      (mul_le_mul_of_nonneg_left (hC x).2 ((norm_nonneg _).trans (hB (x, 0)))))).hat (hC x).1
  -- The pole at `q = 0` is integrable. At large `q` both factors are square integrable.
  --> hn : ∀ (x : X), NormLe volume (hat (f x)) (√((2 * π) ^ 3) * √(B * C))
  obtain ⟨E, i, hE⟩ : ∃ E : Space → ℝ, Integrable E ∧
      ∀ x q, ‖coulombHat q * c x q * hat (f x) q‖ ≤ w x * (E q + ‖hat (f x) q‖ ^ 2) := by
    refine ⟨_, (i₁.mul_const C).fun_add i₂, fun x q => ?_⟩
    --> x : X;  q : Space
    --> ⊢ … ≤ w x * (((if ‖q‖ ≤ 1 then coulombHat q else 0) * C + if ‖q‖ ≤ 1 then 0 else coulombHat q ^ 2) + ‖hat (f x) q‖ ^ 2)
    rw [mul_comm _ (c x q), mul_assoc]
    --> ⊢ ‖c x q * (↑(coulombHat q) * hat (f x) q)‖ ≤ …
    have hv := coulombHat_nonneg q
    --> hv : 0 ≤ coulombHat q
    refine norm_mul_le_of_le (hcw x q) ?_
    --> ⊢ ‖↑(coulombHat q) * hat (f x) q‖ ≤ … + ‖hat (f x) q‖ ^ 2
    rw [norm_mul, Complex.norm_of_nonneg hv]
    --> ⊢ coulombHat q * ‖hat (f x) q‖ ≤ …
    split_ifs
    --> h✝ : ‖q‖ ≤ 1  ⊢ coulombHat q * ‖hat (f x) q‖ ≤ coulombHat q * C + 0 + ‖hat (f x) q‖ ^ 2
    · linear_combination coulombHat q * (norm_hat_le _ q).trans (hC x).2 + sq_nonneg ‖hat (f x) q‖
    --> h✝ : ¬‖q‖ ≤ 1  ⊢ coulombHat q * ‖hat (f x) q‖ ≤ 0 * C + coulombHat q ^ 2 + ‖hat (f x) q‖ ^ 2
    · linear_combination sq_nonneg (coulombHat q - ‖hat (f x) q‖) + ‖hat (f x) q‖ * hv
  have hm := ((measurable_coulombHat.fun_comp measurable_snd).complex_ofReal.fun_mul hc).fun_mul
    h.isBdd_hat.measurable
  --> hm : Measurable fun i => ↑(coulombHat i.2) * c i.1 i.2 * hat (f i.1) i.2
  have j (x) := (i.fun_add (hn x).integrable_sq).const_mul (w x)
  --> j : ∀ (x : X), Integrable (fun x_1 => w x * (E x_1 + ‖hat (f x) x_1‖ ^ 2)) volume
  refine (integrable_prod_iff hm.aestronglyMeasurable).2
    ⟨.of_forall fun x =>
        (j x).mono' (hm.comp measurable_prodMk_left).aestronglyMeasurable (.of_forall (hE x)),
      (hw.mul_const ((∫ q, E q) + (√((2 * π) ^ 3) * √(B * C)) ^ 2)).mono'
        hm.norm.aestronglyMeasurable.integral_prod_right' (.of_forall fun x => ?_)⟩
  --> x : X
  --> ⊢ ‖∫ (y : Space), ‖↑(coulombHat (x, y).2) * c (x, y).1 (x, y).2 * hat (f (x, y).1) (x, y).2‖ ∂volume‖ ≤ w x * ((∫ (q : Space), E q) + (√((2 * π) ^ 3) * √(B * C)) ^ 2)
  refine (norm_integral_le_of_norm_le (j x)
    (.of_forall fun q => (norm_norm _).trans_le (hE x q))).trans ?_
  --> ⊢ ∫ (x_1 : Space), w x * (E x_1 + ‖hat (f x) x_1‖ ^ 2) ∂volume ≤ …
  rw [integral_const_mul, integral_add i (hn x).integrable_sq]
  --> ⊢ w x * (∫ (a : Space), E a ∂volume + ∫ (a : Space), ‖hat (f x) a‖ ^ 2 ∂volume) ≤ …
  exact mul_le_mul_of_nonneg_left (add_le_add le_rfl (hn x).integral_le)
    ((norm_nonneg _).trans (hcw x 0))

end IsFamily

/-- The uniform distribution of two directions. -/
scoped notation "𝕊²" => Measure.prod dirMeasure dirMeasure

/-! ### The energy at fixed lengths -/

/-- The Coulomb energy of two charges times their correlation, integrated over their distance and
averaged over their axes. -/
noncomputable def coupling (ρ ρ' : Charge) (f : Space × Space → Space → ℂ) : ℂ :=
  ∫ p, interaction (fun q => ρ p.1 q * ρ' p.2 (-q)) (f (p.1, p.2)) ∂𝕊²

/-- The transform of the charge is measurable and bounded. -/
abbrev Charge.Bdd (ρ : Charge) : Prop := IsBdd fun p : Space × Space => ρ p.1 p.2

variable {ρ ρ' σ : Charge} {f g : Space × Space → Space → ℂ} {κ C C' : ℝ}

theorem Charge.Bdd.pair (h : ρ.Bdd) (h' : ρ'.Bdd) :
    IsBdd fun p : (Dir × Dir) × Space => ρ p.1.1 p.2 * ρ' p.1.2 (-p.2) :=
  (h.comp fun p : (Dir × Dir) × Space => (p.1.1.1, p.2)).mul
    (h'.comp fun p : (Dir × Dir) × Space => (p.1.2.1, -p.2))

theorem IsFamily.dirs (hf : IsFamily f) : IsFamily fun p : Dir × Dir => f (p.1, p.2) :=
  hf.comp fun p : Dir × Dir => (p.1.1, p.2.1)

theorem integrable_coupling (h : ρ.Bdd) (h' : ρ'.Bdd) (hf : IsFamily f) :
    Integrable
      (fun p => coulombHat p.2 * (ρ p.1.1 p.2 * ρ' p.1.2 (-p.2)) * hat (f (p.1.1, p.1.2)) p.2)
      (𝕊².prod volume) := by
  obtain ⟨hm, C, hC⟩ := h.pair h'
  --> hm : Measurable fun p => ρ (↑p.1.1) p.2 * ρ' (↑p.1.2) (-p.2);  C : ℝ
  --> hC : ∀ (x : (Dir × Dir) × Space), ‖ρ (↑x.1.1) x.2 * ρ' (↑x.1.2) (-x.2)‖ ≤ C
  have := hf.dirs.integrable_prod (μ := 𝕊²) (c := fun p q => ρ p.1 q * ρ' p.2 (-q)) hm
    (integrable_const C) fun p q => hC (p, q)
  --> this : Integrable (fun p => ↑(coulombHat p.2) * (ρ (↑p.1.1) p.2 * ρ' (↑p.1.2) (-p.2)) * hat (f (↑p.1.1, ↑p.1.2)) p.2) ((𝕊.prod 𝕊).prod volume)
  exact this

/-- The energy as one integral, over both axes and the wave vector. -/
theorem coupling_eq (h : ρ.Bdd) (h' : ρ'.Bdd) (hf : IsFamily f) :
    coupling ρ ρ' f = (((2 * π) ^ 3)⁻¹ : ℝ) *
      ∫ p, coulombHat p.2 *
        (ρ p.1.1 p.2 * ρ' p.1.2 (-p.2)) * hat (f (p.1.1, p.1.2)) p.2 ∂𝕊².prod volume := by
  rw [integral_prod _ (integrable_coupling h h' hf), ← integral_const_mul]; /-> ⊢ coupling ρ ρ' f = ∫ (a : Dir × Dir), ↑((2 * π) ^ 3)⁻¹ * ∫ (y : Space), ↑(coulombHat (a, y).2) * (ρ ↑(a, y).1.1 (a, y).2 * ρ' (↑(a, y).1.2) (-(a, y).2)) * hat (f (↑(a, y).1.1, ↑(a, y).1.2)) (a, y).2 ∂𝕊.prod 𝕊 -/ rfl

theorem coupling_add (h : ρ.Bdd) (h' : ρ'.Bdd) (hf : IsFamily f) (hg : IsFamily g) :
    coupling ρ ρ' (fun p r => f p r + g p r) = coupling ρ ρ' f + coupling ρ ρ' g := by
  simp only [coupling_eq h h', hf, hg, hf.add hg, hat_add (hf.integrable _) (hg.integrable _),
    mul_add, integral_add (integrable_coupling h h' hf) (integrable_coupling h h' hg)]

theorem coupling_sub (h : ρ.Bdd) (h' : ρ'.Bdd) (hf : IsFamily f) (hg : IsFamily g) :
    coupling ρ ρ' (fun p r => f p r - g p r) = coupling ρ ρ' f - coupling ρ ρ' g := by
  simp only [eq_sub_iff_add_eq, ← coupling_add h h' (hf.sub hg) hg, sub_add_cancel]

theorem coupling_sum {f : ι → Space × Space → Space → ℂ}
    (h : ρ.Bdd) (h' : ρ'.Bdd) (hf : ∀ i, IsFamily (f i)) :
    coupling ρ ρ' (fun p r => ∑ i ∈ s, f i p r) = ∑ i ∈ s, coupling ρ ρ' (f i) := by
  simp only [coupling_eq h h', hf, IsFamily.sum fun i _ => hf i,
    hat_sum fun i _ => (hf i).integrable _, Finset.mul_sum,
    integral_finsetSum s fun i _ => integrable_coupling h h' (hf i)]

/-- The energy is additive in the first charge. -/
theorem add_coupling (h : ρ.Bdd) (hσ : σ.Bdd) (h' : ρ'.Bdd) (hf : IsFamily f) :
    coupling (fun n q => ρ n q + σ n q) ρ' f = coupling ρ ρ' f + coupling σ ρ' f := by
  simp only [coupling_eq (ρ := fun n q => ρ n q + σ n q) (h.add hσ) h' hf, coupling_eq h h' hf,
    coupling_eq hσ h' hf, mul_add, add_mul,
    integral_add (integrable_coupling h h' hf) (integrable_coupling hσ h' hf)]

/-- The energy of a sum of charges. -/
theorem sum_coupling {ρ : ι → Charge} (h : ∀ i, (ρ i).Bdd) (h' : ρ'.Bdd) (hf : IsFamily f) :
    coupling (fun n q => ∑ i ∈ s, ρ i n q) ρ' f = ∑ i ∈ s, coupling (ρ i) ρ' f := by
  simp only [coupling_eq (ρ := fun n q => ∑ i ∈ s, ρ i n q) (IsBdd.finset_sum fun i _ => h i) h' hf,
    coupling_eq (h _) h' hf, Finset.mul_sum, Finset.sum_mul,
    integral_finsetSum s fun i _ => integrable_coupling (h i) h' hf]

theorem coupling_mul (c : ℂ) : coupling ρ ρ' (fun p r => c * f p r) = c * coupling ρ ρ' f := by
  simp only [coupling, interaction, hat_const_mul, mul_left_comm _ c, integral_const_mul]

theorem mul_coupling (c : ℂ) : coupling (fun n q => c * ρ n q) ρ' f = c * coupling ρ ρ' f := by
  simp only [coupling, interaction, mul_assoc, mul_left_comm _ c, integral_const_mul]

theorem coupling_swap : coupling ρ ρ' f = coupling ρ' ρ fun p r => f p.swap (-r) := by
  rw [coupling, ← integral_prod_swap]
  --> ⊢ ∫ (z : Dir × Dir), interaction (fun q => ρ (↑z.swap.1) q * ρ' (↑z.swap.2) (-q)) (f (↑z.swap.1, ↑z.swap.2)) ∂𝕊.prod 𝕊 = …
  refine integral_congr_ae
    (.of_forall fun p => congrArg _ ((integral_neg_eq_self _ _).symm.trans ?_))
  --> p : Dir × Dir
  --> ⊢ ∫ (x : Space), ↑(coulombHat (-x)) * (fun q => ρ (↑p.swap.1) q * ρ' (↑p.swap.2) (-q)) (-x) * hat (f (↑p.swap.1, ↑p.swap.2)) (-x) = ∫ (q : Space), ↑(coulombHat q) * (fun q => ρ' (↑p.1) q * ρ (↑p.2) (-q)) q * hat ((fun p r => f p.swap (-r)) (↑p.1, ↑p.2)) q
  simp only [hat_comp_neg, coulombHat, norm_neg, neg_neg, Prod.swap, mul_comm (ρ _ _)]

theorem coupling_eq_iterated (h : ρ.Bdd) (h' : ρ'.Bdd) (hf : IsFamily f) :
    coupling ρ ρ' f = ∫ n, ∫ n', interaction (fun q => ρ n q * ρ' n' (-q)) (f (n, n')) ∂𝕊 ∂𝕊 :=
  integral_prod _ ((integrable_coupling h h' hf).integral_prod_left.const_mul _)

/-! ### Correlations of two dipoles -/

/-- The function `Γ` on two dipoles with the lengths `d`, `d'` and the axes `p`, a vector `r`
apart. -/
noncomputable def onShells (Γ : Dipole → Dipole → ℂ) (d d' : ℝ) (p : Space × Space) (r : Space) :
    ℂ :=
  Γ ((r, r) + centred (d • p.1)) (centred (d' • p.2))

/-- A translation invariant function of two dipoles, which is integrable in their distance. -/
structure IsCorrelation (Γ : Dipole → Dipole → ℂ) : Prop where
  isBdd : IsBdd fun p : Dipole × Dipole => Γ p.1 p.2
  translate : ∀ a A B, Γ ((a, a) + A) ((a, a) + B) = Γ A B
  isLocal : ∃ C, ∀ B, ShortRange C (Γ · B)

namespace IsCorrelation

variable {Γ : Dipole → Dipole → ℂ} (h : IsCorrelation Γ)
include h

theorem family : IsFamily fun (p : Dipole × Dipole) r => Γ ((r, r) + p.1) p.2 :=
  ⟨h.isBdd.comp fun p : (Dipole × Dipole) × Space => ((p.2, p.2) + p.1.1, p.1.2),
    h.isLocal.imp fun _ h _ => h _ _⟩

theorem shells (d d' : ℝ) : IsFamily (onShells Γ d d') :=
  h.family.comp fun p : Space × Space => (centred (d • p.1), centred (d' • p.2))

theorem shift (r : Space) (A B : Dipole) : Γ ((-r, -r) + A) B = Γ A ((r, r) + B) := by
  rw [← h.translate r, ← Prod.neg_mk, add_neg_cancel_left]

theorem coupling_comm (d d' : ℝ) :
    coupling ρ ρ' (onShells Γ d d') = coupling ρ' ρ (onShells (fun A B => Γ B A) d' d) :=
  coupling_swap.trans (congrArg _ (funext₂ fun _ _ => h.shift ..))

/-- A dipole of negative length is one with the opposite axis. -/
theorem coupling_neg (hρ : ρ.Bdd) (h' : ρ'.Bdd) (d d' : ℝ) :
    coupling ρ ρ' (onShells Γ (-d) d') = coupling (fun n => ρ (-n)) ρ' (onShells Γ d d') := by
  rw [coupling_eq_iterated hρ h' (h.shells _ _),
    coupling_eq_iterated (ρ := fun n => ρ (-n))
      (hρ.comp fun p : Space × Space => (-p.1, p.2)) h' (h.shells _ _),
    ← integral_dir_comp (.neg ℝ)
      fun n => ∫ n', interaction (fun q => ρ n q * ρ' n' (-q)) (onShells Γ (-d) d' (n, n')) ∂𝕊]
  --> ⊢ ∫ (n : Dir), ∫ (n' : Dir), interaction (fun q => ρ ((LinearIsometryEquiv.neg ℝ) ↑n) q * ρ' (↑n') (-q)) (onShells Γ (-d) d' ((LinearIsometryEquiv.neg ℝ) ↑n, ↑n')) ∂𝕊 ∂𝕊 = ∫ (n : Dir), ∫ (n' : Dir), interaction (fun q => ρ (-↑n) q * ρ' (↑n') (-q)) (onShells Γ d d' (↑n, ↑n')) ∂𝕊 ∂𝕊
  unfold onShells
  --> ⊢ ∫ (n : Dir), ∫ (n' : Dir), interaction … fun r => Γ ((r, r) + centred (-d • ….1)) (centred (d' • ((LinearIsometryEquiv.neg ℝ) ↑n, ↑n').2)) ∂𝕊 ∂𝕊 = ∫ (n : Dir), ∫ (n' : Dir), interaction … fun r => Γ ((r, r) + centred (d • (↑n, ↑n').1)) (centred (d' • (↑n, ↑n').2)) ∂𝕊 ∂𝕊
  simp only [LinearIsometryEquiv.coe_neg, neg_smul_neg]

end IsCorrelation

theorem IsCorrelation.sub {Γ Γ' : Dipole → Dipole → ℂ} (h : IsCorrelation Γ)
    (h' : IsCorrelation Γ') : IsCorrelation fun A B => Γ A B - Γ' A B :=
  ⟨h.isBdd.sub h'.isBdd, fun _ _ _ => by rw [h.translate, h'.translate],
    (h.family.sub h'.family).integral_le.imp fun _ le B A => le (A, B)⟩

/-! ### Axial charges -/

/-- The transform at the wave number `k`, by the cosine of its angle with the axis. -/
noncomputable def Charge.profile (ρ : Charge) (k c : ℝ) : ℂ := ρ (direction c 0) (k • Dir.up)

namespace IsCharge

theorem const (hκ : 0 < κ) {c : ℂ} (h : ‖c‖ ≤ C) : IsCharge κ C fun _ _ => c :=
  ⟨continuous_const, fun _ => .const hκ h, fun _ _ _ => rfl⟩

variable (h : IsCharge κ C ρ)
include h

theorem pos : 0 < κ := (h.tube 0).pos

theorem bdd : ρ.Bdd := ⟨h.continuous.measurable, C, fun _ => (h.tube _).norm_le _⟩

theorem add (h' : IsCharge κ C' ρ') : IsCharge κ (C + C') fun n q => ρ n q + ρ' n q :=
  ⟨h.continuous.add h'.continuous, fun n => (h.tube n).add (h'.tube n),
    fun _ _ _ => by rw [h.invariant, h'.invariant]⟩

theorem const_mul (c : ℝ) : IsCharge κ (|c| * C) fun n q => c * ρ n q :=
  ⟨h.continuous.const_mul _, fun n => (Tube.const h.pos (Complex.norm_real c).le).mul (h.tube n),
    fun _ _ _ => by rw [h.invariant]⟩

theorem scale (d : ℝ) : IsCharge κ C fun n => ρ (d • n) :=
  ⟨by have := h.continuous; fun_prop, fun _ => h.tube _,
    fun U _ _ => by rw [← U.map_smul, h.invariant]⟩

omit h in
theorem sum {ρ : ι → Charge} {C : ι → ℝ} (hκ : 0 < κ) (h : ∀ i, IsCharge κ (C i) (ρ i)) :
    IsCharge κ (∑ i ∈ s, C i) fun n q => ∑ i ∈ s, ρ i n q := by
  induction s using Finset.cons_induction with
  --> ⊢ IsCharge κ (∑ i ∈ ∅, C i) fun n q => ∑ i ∈ ∅, ρ i n q
  | empty => exact const hκ norm_zero.le
  --> i : ι;  h✝ : i ∉ s;  ih : IsCharge κ (∑ i ∈ s, C i) fun n q => ∑ i ∈ s, ρ i n q
  --> ⊢ IsCharge κ (∑ i ∈ Finset.cons i s h✝, C i) fun n q => ∑ i ∈ Finset.cons i s h✝, ρ i n q
  | cons i s _ ih => simpa only [Finset.sum_cons] using (h i).add ih

/-- An axial charge depends only on the wave number and on one cosine. -/
theorem eq_profile (n ω : Dir) (k : ℝ) : ρ n (k • ω) = ρ.profile k ⟪ω.1, n⟫ := by
  obtain ⟨U, h₁, h₂⟩ := exists_isometry_pair (ω.norm.trans Dir.up.norm.symm)
    (n.norm.trans (norm_direction (abs_le.1 ((n.abs_inner_le ω).trans ω.norm.le)) 0).symm)
    (inner_up_direction _ _).symm
  --> U : Space ≃ₗᵢ[ℝ] Space;  h₁ : U ↑ω = ↑Dir.up;  h₂ : U ↑n = direction ⟪↑ω, ↑n⟫ 0
  rw [← h.invariant U, U.map_smul, h₁, h₂, Charge.profile]

theorem continuous_profile (k : ℝ) : Continuous (ρ.profile k) := by
  have := h.continuous; unfold Charge.profile; /-> this : Continuous fun p => ρ p.1 p.2  ⊢ Continuous fun c => ρ (direction c 0) (k • ↑Dir.up) -/ fun_prop

end IsCharge

end Jellium.Dipoles

end Jellium.Upper.Dipoles.Coupling

section Jellium.Upper.Kick.Analytic

/-!
# Complex kicks

The moments of the Fermi sea are entire functions of the kick, whether or not `T[u]` is invertible,
and Carleman's inequality bounds them. So Gauss's rule can integrate them over a parameter.

A complex parameter makes `|u| ≠ 1`, so here we only assume that `u - 1` is integrable. The main
statements are `differentiable_seaMoment` and `norm_seaMoment_le_exp`.
-/

open MeasureTheory Filter Topology Metric Jellium.Math
open scoped Shortcuts ComplexConjugate ComplexInnerProductSpace

namespace Jellium.Kick

section Operators

variable {H : Type*} [NormedAddCommGroup H] [InnerProductSpace ℂ H] [CompleteSpace H]

open scoped Matrix.Norms.Frobenius in
/-- The minors of an entire family of operators are entire. -/
theorem differentiable_minorDet [SecondCountableTopology H] {A : ℂ → H →L[ℂ] H}
    (hA : ∀ z, IsTraceClass (A z)) (hd : Differentiable ℂ A)
    (ht : Differentiable ℂ fun z => trace (A z)) (hb : ∀ R, ∃ C, ∀ z, ‖z‖ ≤ R → HSLe (A z) C)
    {k : ℕ} (a b : Fin k → H) : Differentiable ℂ fun z => minorDet (1 + A z) a b := by
  classical
  induction k generalizing A with
  | zero =>
    --> a b : Fin 0 → H
    simp only [minorDet, fredholmDet_one_add]
    -- Apart from `exp (tr A)`, the determinant is a limit of finite ones, which Carleman's
    -- inequality bounds uniformly.
    --> ⊢ Differentiable ℂ fun z => carlemanDet (A z) * Complex.exp (trace (A z))
    obtain ⟨s, hs⟩ := (atTop : Filter (Finset (BasisIndex H))).exists_seq_tendsto
    --> s : ℕ → Finset (BasisIndex H);  hs : Tendsto s atTop atTop
    refine .mul (differentiable_of_tendsto (f := fun n z => regDet (finiteSection (s n) (A z)))
      (fun n => ?_) (fun R => ?_) fun z => (hA z).isHS.tendsto_regDet.comp hs) ht.cexp
    --> n : ℕ  ⊢ Differentiable ℂ fun z => regDet (finiteSection (s n) (A z))
    · have this (i j : s n) : Differentiable ℂ fun z => finiteSection (s n) (A z) i j :=
        (innerSL ℂ (fixedBasis i.1)).differentiable.comp (hd.clm_apply (differentiable_const _))
      simp only [regDet, Matrix.det_apply', Matrix.trace, Matrix.diag, Matrix.add_apply]
      --> ⊢ Differentiable ℂ fun z => (∑ σ, ↑↑(Equiv.Perm.sign σ) * ∏ i, (1 (σ i) i + finiteSection (s n) (A z) (σ i) i)) * Complex.exp (-∑ i, finiteSection (s n) (A z) i i)
      exact .mul
        (.fun_sum fun _ _ => .const_mul (.fun_finsetProd fun _ _ => (this _ _).const_add _) _)
        (Differentiable.fun_sum fun _ _ => this _ _).neg.cexp
    --> R : ℝ  ⊢ ∃ C, ∀ (z : ℂ), ‖z‖ ≤ R → ∀ (n : ℕ), ‖regDet (finiteSection (s n) (A z))‖ ≤ C
    · obtain ⟨C, hC⟩ := hb R
      --> C : ℝ;  hC : ∀ (z : ℂ), ‖z‖ ≤ R → HSLe (A z) C
      exact ⟨Real.exp (C ^ 2 / 2), fun z hz n => by
        --> z : ℂ;  hz : ‖z‖ ≤ R;  n : ℕ  ⊢ ‖regDet (finiteSection (s n) (A z))‖ ≤ Real.exp (C ^ 2 / 2)
        grw [norm_regDet_le, (hA z).isHS.norm_finiteSection_le, (hC z hz).sq_le]⟩
  | succ k ih =>
    -- A minor is a difference of two minors of lower order, with and without a perturbation of rank
    -- one.
    --> ih : ∀ {A : ℂ → H →L[ℂ] H}, (∀ (z : ℂ), IsTraceClass (A z)) → Differentiable ℂ A → (Differentiable ℂ fun z => trace (A z)) → (∀ (R : ℝ), ∃ C, ∀ (z : ℂ), ‖z‖ ≤ R → HSLe (A z) C) → ∀ (a b : Fin k → H), Differentiable ℂ fun z => minorDet (1 + A z) a b
    --> a b : Fin (k + 1) → H
    have hK := isTraceClass_ketBra (b 0) (a 0)
    --> hK : IsTraceClass (ketBra (b 0) (a 0))
    simp only [minorDet, add_assoc]
    --> ⊢ Differentiable ℂ fun z => (minorDet (1 + (A z + ketBra (b 0) (a 0))) (fun j => a j.succ) fun j => b j.succ) - minorDet (1 + A z) (fun j => a j.succ) fun j => b j.succ
    refine .sub (ih (fun z => (hA z).add hK) (hd.add_const _) ?_ (fun R => ?_) _ _)
      (ih hA hd ht hb _ _)
    --> ⊢ Differentiable ℂ fun z => trace (A z + ketBra (b 0) (a 0))
    · simpa only [(hA _).trace_add hK] using ht.add_const _
    --> R : ℝ  ⊢ ∃ C, ∀ (z : ℂ), ‖z‖ ≤ R → HSLe (A z + ketBra (b 0) (a 0)) C
    · exact let ⟨_, hC⟩ := hb R; ⟨_, fun z hz => (hC z hz).add hK.isHS.hsLe⟩

end Operators

variable {kF K Λ : ℝ}

/-- **The moments are entire functions of a parameter of the kick.** -/
theorem differentiable_seaMoment {u : ℂ → Space → ℂ}
    (hc : Continuous fun p : Space × ℂ => u p.2 p.1) (hd : ∀ t, Differentiable ℂ (u · t))
    (hb : ∀ R, ∃ G : Space → ℝ, Integrable G ∧ ∀ z, ‖z‖ ≤ R → ∀ t, ‖u z t - 1‖ ≤ G t)
    {k : ℕ} (x y : Fin k → Space) : Differentiable ℂ fun z => seaMoment kF (u z) x y := by
  have he := isFrame_fermiVec kF
  --> he : IsFrame (fermiVec kF) (fermiKernel kF 0)
  replace hc := hc.fun_sub (continuous_const (y := 1))
  --> hc : Continuous fun i => u i.2 i.1 - 1
  have ht := differentiable_integral (F := fun t z => u z t - 1) hc (fun t => (hd t).sub_const 1) hb
  --> ht : Differentiable ℂ fun z => ∫ (t : Space), u z t - 1
  choose G hG hle using hb
  --> G : ℝ → Space → ℝ;  hG : ∀ (R : ℝ), Integrable (G R) volume
  --> hle : ∀ (R : ℝ) (z : ℂ), ‖z‖ ≤ R → ∀ (t : Space), ‖u z t - 1‖ ≤ G R t
  have hi (z) : Integrable (u z · - 1) :=
    (hG _).mono' (hc.comp (.prodMk_left z)).aestronglyMeasurable (.of_forall (hle _ z le_rfl))
  refine differentiable_minorDet (fun z => he.isTraceClass_mixture (hi z)) ?_ ?_
    (fun R => ⟨_, fun z hz => ⟨(he.isTraceClass_mixture (hi z)).isHS,
      (he.hsNorm_mixture_le (hi z)).trans (mul_le_mul_of_nonneg_right
        (integral_mono (hi z).norm (hG R) (hle R z hz)) fermiKernel_zero_nonneg)⟩⟩) _ _
  --> ⊢ Differentiable ℂ fun z => mixture volume (fermiVec kF) fun x => u z x - 1
  · unfold mixture
    --> ⊢ Differentiable ℂ fun z => ∫ (x : Space), (fun x => u z x - 1) x • ketBra (fermiVec kF x) (fermiVec kF x) ∂volume
    refine differentiable_integral (hc.smul (continuous_ketBra.comp (continuous_fermiVec kF).fst'))
      (fun t => ((hd t).sub_const 1).smul_const _)
      fun R => ⟨_, (hG R).mul_const (fermiKernel kF 0), fun z hz t => ?_⟩
    --> R : ℝ;  z : ℂ;  hz : ‖z‖ ≤ R;  t : Space
    --> ⊢ ‖(fun x => u z x - 1) t • ketBra (fermiVec kF t) (fermiVec kF t)‖ ≤ G R t * fermiKernel kF 0
    grw [norm_smul, hle R z hz, norm_ketBra, ← sq, norm_fermiVec_sq]
  --> ⊢ Differentiable ℂ fun z => trace (mixture volume (fermiVec kF) fun x => u z x - 1)
  · simpa only [trace_mixture_fermiVec kF (hi _)] using ht.mul_const _

/-- For a kick that is not a pure phase, `log |det T[u]|` is at most half the density times
`∫ (|u|² - 1)`. The diagonal of the first minor has a similar bound. -/
theorem norm_seaMoment_le_exp {u : Space → ℂ} (hi : Integrable (u · - 1)) (hK : ∀ t, ‖u t - 1‖ ≤ K)
    (hΛ : (∫ t, ‖u t‖ ^ 2 - 1) * fermiKernel kF 0 / 2 ≤ Λ) :
    ‖seaDet kF u‖ ≤ Real.exp Λ ∧
    ∀ t, ‖seaMoment kF u ![t] ![t]‖ ≤
      Real.exp (Λ + fermiKernel kF 0 * (K + 1 + fermiKernel kF 0 / 2)) + Real.exp Λ := by
  -- Carleman's inequality needs the trace and the Hilbert-Schmidt norm of `P (u - 1) P`.
  have hm := memLp_top_of_bound hi.1 K (.of_forall hK)
  --> hm : MemLp (fun x => u x - 1) ⊤ volume
  have hA := (isFrame_fermiVec kF).isTraceClass_mixture hi
  --> hA : IsTraceClass (mixture volume (fermiVec kF) fun x => u x - 1)
  have hP := norm_fermiProj_le (kF := kF)
  --> hP : ‖fermiProj kF‖ ≤ 1
  have h₁ := ((isHS_mulOp_fermiProj kF hm hi).hsLe.contract_left hP).sq_le
  --> h₁ : hsNorm (fermiProj kF * ((mulOp fun x => u x - 1) * fermiProj kF)) ^ 2 ≤ hsNorm ((mulOp fun x => u x - 1) * fermiProj kF) ^ 2
  have h₂ := norm_mul_le_of_le (norm_mul_le_of_le hP (norm_mulOp_le hm hK)) hP
  --> h₂ : ‖(fermiProj kF * mulOp fun x => u x - 1) * fermiProj kF‖ ≤ 1 * K * 1
  have h₃ := congrArg Complex.re (trace_mixture_fermiVec kF hi)
  --> h₃ : (trace (mixture volume (fermiVec kF) fun x => u x - 1)).re = ((∫ (x : Space), u x - 1) * ↑(fermiKernel kF 0)).re
  have h₄ : ∫ t, ‖u t‖ ^ 2 - 1 = (∫ t, ‖u t - 1‖ ^ 2) + (∫ t, u t - 1).re * 2 := by
    rw [← RCLike.re_to_complex, ← integral_re hi, ← integral_mul_const,
      ← integral_add
        ((hi.bdd_mul hi.1 (.of_forall hK)).norm.congr (by simp [sq])) (hi.re.mul_const 2)]
    --> ⊢ ∫ (t : Space), ‖u t‖ ^ 2 - 1 = ∫ (a : Space), ‖u a - 1‖ ^ 2 + RCLike.re (u a - 1) * 2
    simp only [Complex.sq_norm, Complex.normSq_sub, map_one, mul_one, map_sub, RCLike.re_to_complex,
      Complex.one_re]
    --> ⊢ ∫ (t : Space), Complex.normSq (u t) - 1 = ∫ (a : Space), Complex.normSq (u a) + 1 - 2 * (u a).re + ((u a).re - 1) * 2
    ring_nf
  simp only [← mul_assoc, fermiProj_mulOp_fermiProj kF hm hi, hsNorm_mulOp_fermiProj_sq kF hm hi,
    one_mul, mul_one, Complex.re_mul_ofReal, h₄] at h₁ h₂ h₃ hΛ
  --> h₁ : hsNorm (mixture volume (fermiVec kF) fun x => u x - 1) ^ 2 ≤ (∫ (x : Space), ‖u x - 1‖ ^ 2) * fermiKernel kF 0
  --> h₂ : ‖mixture volume (fermiVec kF) fun x => u x - 1‖ ≤ K
  --> h₃ : (trace (mixture volume (fermiVec kF) fun x => u x - 1)).re = (∫ (x : Space), u x - 1).re * fermiKernel kF 0
  --> hΛ : ((∫ (t : Space), ‖u t - 1‖ ^ 2) + (∫ (t : Space), u t - 1).re * 2) * fermiKernel kF 0 / 2 ≤ Λ
  have hdet := hA.isHS.norm_fredholmDet_le.trans (Real.exp_le_exp.2 (show _ ≤ Λ by linarith))
  --> hdet : ‖fredholmDet (1 + mixture volume (fermiVec kF) fun x => u x - 1)‖ ≤ Real.exp Λ
  simp only [seaDet, seaMoment, frameMoment, minorDet, Matrix.cons_val_zero]
  --> ⊢ ‖fredholmDet (1 + mixture volume (fermiVec kF) fun x => u x - 1)‖ ≤ Real.exp Λ ∧ ∀ (t : Space), ‖fredholmDet ((1 + mixture volume (fermiVec kF) fun x => u x - 1) + ketBra (fermiVec kF t) (fermiVec kF t)) - fredholmDet (1 + mixture volume (fermiVec kF) fun x => u x - 1)‖ ≤ …
  refine ⟨hdet, fun t => norm_sub_le_of_le ?_ hdet⟩
  -- The minor is the change of the determinant under a perturbation of rank one, so we bound the
  -- perturbed determinant too.
  --> t : Space
  --> ⊢ ‖fredholmDet ((1 + mixture volume (fermiVec kF) fun x => u x - 1) + ketBra (fermiVec kF t) (fermiVec kF t))‖ ≤ Real.exp (Λ + fermiKernel kF 0 * (K + 1 + fermiKernel kF 0 / 2))
  have hB := isTraceClass_ketBra (fermiVec kF t) (fermiVec kF t)
  --> hB : IsTraceClass (ketBra (fermiVec kF t) (fermiVec kF t))
  have h₅ := (Complex.re_le_norm _).trans (((isFrame_fermiVec kF).norm_inner_apply_le _ t t).trans
    (mul_le_mul_of_nonneg_right h₂ fermiKernel_zero_nonneg))
  --> h₅ : ⟪(mixture volume (fermiVec kF) fun x => u x - 1) (fermiVec kF t), fermiVec kF t⟫.re ≤ K * fermiKernel kF 0
  rw [add_assoc]
  --> ⊢ ‖fredholmDet (1 + ((mixture volume (fermiVec kF) fun x => u x - 1) + …))‖ ≤ …
  refine (hA.add hB).isHS.norm_fredholmDet_le.trans (Real.exp_le_exp.2 ?_)
  --> ⊢ hsNorm … ^ 2 / 2 + (trace ((mixture volume (fermiVec kF) fun x => u x - 1) + ketBra (fermiVec kF t) (fermiVec kF t))).re ≤ Λ + …
  rw [hA.isHS.hsNorm_add_sq hB.isHS, hA.trace_add hB, hsInner_ketBra, hsNorm_ketBra, ← sq,
    norm_fermiVec_sq, trace_ketBra, inner_fermiVec, sub_self, Complex.add_re, Complex.ofReal_re]
  --> ⊢ (hsNorm … ^ 2 + 2 * ⟪… (fermiVec kF t), fermiVec kF t⟫.re + fermiKernel kF 0 ^ 2) / 2 + ((trace (mixture volume (fermiVec kF) fun x => u x - 1)).re + fermiKernel kF 0) ≤ …
  linarith

end Jellium.Kick

end Jellium.Upper.Kick.Analytic

section Jellium.Upper.Growth.Sources

/-!
# The moments of the sea for complex kicks and complex points

The hole `P(· - y)` is entire in `y`, and grows slowly, as its momenta are below `kF = 1`. A kick
`u` that is not a pure phase costs at most `exp (ν ∫ (|u| - 1))`, as it would for independent
particles. We generate the moments by adding sources of rank one to `T[u]`.

A *moment* is the factor that one sea contributes to a density matrix of the kicked gas. It is the
derivative of the determinant with respect to its sources, so we never need an inverse. The *height*
of a complex point is the length of its imaginary part.

## Main statements

* `norm_complexVec_sq_le`: the norm of a hole at a given height.
* `detLe_compress` and `norm_complexMoment_le`: the bounds on the determinant and the one-body
  moment.
* `differentiable_sourceDet`: they are entire.

## This folder

We integrate the correlation of two dipoles by quadrature rules. To bound their errors, we give the
dipoles' ends complex coordinates, and bound how fast the correlation can grow there. This folder
has the tools for that, which build on `Math/Complex`, and `Sharp/Strip` applies them.
-/

open MeasureTheory Metric Real Jellium.Kick Jellium.Math
open Complex (I)
open scoped Shortcuts ComplexConjugate ComplexInnerProductSpace

namespace Jellium.Growth

/-- The density of either spin. -/
noncomputable abbrev ν : ℝ := fermiKernel 1 0

theorem ν_eq : ν = 1 / (6 * π ^ 2) := by rw [ν, fermiKernel_zero zero_le_one, one_pow]

theorem ν_pos : 0 < ν := by rw [ν_eq]; /-> ⊢ 0 < 1 / (6 * π ^ 2) -/ positivity

theorem norm_fermiVec_eq (y : Space) : ‖fermiVec 1 y‖ = √ν := by
  rw [ν, ← norm_fermiVec_sq 1 y, sqrt_sq (norm_nonneg _)]

/-! ### Holes at complex points -/

section Holes

variable (p q : ComplexPoint) {σ : ℝ}

/-- The Fourier transform of `P(· - p)`. -/
noncomputable def complexWave : Space → ℂ :=
  (ball 0 1).indicator fun k => ((2 * π) ^ 3)⁻¹ • Complex.exp ((ofSpace k).dot p * I)

theorem complexWave_ofSpace (y : Space) : complexWave (ofSpace y) = fermiWave 1 y := by
  simp [complexWave, fermiWave, fourierWave, ComplexPoint.ofSpace_dot]

/-- A free hole depends analytically on its position, since its momenta are bounded. -/
theorem isEntireField_complexWave : IsEntireField complexWave := by
  have hm (p) : Measurable (complexWave p) :=
    .indicator (by simp only [ComplexPoint.ofSpace_dot]; fun_prop) measurableSet_ball
  have h₀ := IsEntireField.const (E := ComplexPoint) (g := (ball 0 1).indicator fun _ => 1)
    (measurable_const.indicator measurableSet_ball)
    ((integrableOn_const measure_ball_lt_top.ne).integrable_indicator measurableSet_ball)
    (norm_indicator_le_norm_self _)
  --> h₀ : IsEntireField fun x => (ball 0 1).indicator fun x => 1
  refine h₀.of_le hm (fun k => ?_)
      (ComplexPoint.continuous_im.norm.rexp.const_mul ‖((2 * π) ^ 3)⁻¹‖) (fun p k => ?_) <;>
    simp only [complexWave, Set.indicator] <;> split_ifs with hk
  --> k : Space;  hk : k ∈ ball 0 1
  --> ⊢ Differentiable ℂ fun x => ((2 * π) ^ 3)⁻¹ • Complex.exp ((ofSpace k).dot x * I)
  · simp only [ComplexPoint.dot, Complex.real_smul]; /-> ⊢ Differentiable ℂ fun x => ↑((2 * π) ^ 3)⁻¹ * Complex.exp ((∑ i, ofSpace k i * x i) * I) -/ fun_prop
  --> k : Space;  hk : k ∉ ball 0 1  ⊢ Differentiable ℂ fun x => 0
  · exact differentiable_const _
  --> p : ComplexPoint;  k : Space;  hk : k ∈ ball 0 1
  --> ⊢ ‖((2 * π) ^ 3)⁻¹ • Complex.exp ((ofSpace k).dot p * I)‖ ≤ ‖1‖ * (‖((2 * π) ^ 3)⁻¹‖ * rexp ‖p.im‖)
  · rw [norm_one, one_mul, norm_smul, Complex.norm_exp]
    --> ⊢ ‖((2 * π) ^ 3)⁻¹‖ * rexp ((ofSpace k).dot p * I).re ≤ ‖((2 * π) ^ 3)⁻¹‖ * rexp ‖p.im‖
    refine mul_le_mul_of_nonneg_left (exp_le_exp.2 ?_) (norm_nonneg _)
    --> ⊢ ((ofSpace k).dot p * I).re ≤ ‖p.im‖
    simpa [ComplexPoint.ofSpace_dot] using
      (neg_le_abs _).trans ((abs_real_inner_le_norm k p.im).trans
        (mul_le_of_le_one_left (norm_nonneg _) (mem_ball_zero_iff.1 hk).le))
  --> p : ComplexPoint;  k : Space;  hk : k ∉ ball 0 1  ⊢ ‖0‖ ≤ ‖0‖ * (‖((2 * π) ^ 3)⁻¹‖ * rexp ‖p.im‖)
  · rw [norm_zero, zero_mul]

theorem memLp_complexWave : MemLp (complexWave p) 2 :=
  have h := isEntireField_complexWave.integrable p
  (memLp_two_iff_integrable_sq_norm h.1).2
    ((h.mul_of_top_left (isEntireField_complexWave.memLp p)).norm.congr (by simp [sq]))

/-- The orbital `P(· - p)`. -/
noncomputable def complexVec : Orbital :=
  (Orbital.exists_toFun_eq
    (memLp_hat (isEntireField_complexWave.integrable p) (memLp_complexWave p))).choose

theorem toFun_complexVec : (complexVec p).toFun =ᵐ[volume] hat (complexWave p) :=
  Exists.choose_spec (p := fun v : Orbital => v.toFun =ᵐ[volume] _) _

attribute [irreducible] complexVec

theorem complexVec_ofSpace (y : Space) : complexVec (ofSpace y) = fermiVec 1 y :=
  Orbital.ext ((toFun_complexVec _).trans
    (by rw [complexWave_ofSpace, hat_fermiWave]; /-> ⊢ (fun x => ↑(fermiKernel 1 (x - y))) =ᵐ[volume] (fermiVec 1 y).toFun -/ exact (toFun_fermiVec 1 y).symm))

/-- The density matrix of the sea at complex points. -/
theorem inner_complexVec : ⟪complexVec p, complexVec q⟫ = ∫ k, complexWave (q - star p) k := by
  have h := isEntireField_complexWave.integrable
  --> h : ∀ (x : ComplexPoint), Integrable (complexWave x) volume
  refine (Orbital.inner_eq _ _).trans (.trans (integral_congr_ae ?_)
    ((integral_conj_hat_mul (h p) (memLp_complexWave p) (h q) (memLp_complexWave q)).trans ?_))
  --> ⊢ (fun x => (complexVec q).toFun x * (starRingEnd ℂ) ((complexVec p).toFun x)) =ᵐ[volume] fun a => (starRingEnd ℂ) (hat (complexWave p) a) * hat (complexWave q) a
  · filter_upwards [toFun_complexVec p, toFun_complexVec q] with t h₁ h₂
    --> t : Space;  h₁ : (complexVec p).toFun t = hat (complexWave p) t
    --> h₂ : (complexVec q).toFun t = hat (complexWave q) t
    --> ⊢ (complexVec q).toFun t * (starRingEnd ℂ) ((complexVec p).toFun t) = (starRingEnd ℂ) (hat (complexWave p) t) * hat (complexWave q) t
    rw [h₁, h₂, mul_comm]
  --> ⊢ (2 * π) ^ 3 • ∫ (x : Space), (starRingEnd ℂ) (complexWave p x) * complexWave q x = …
  rw [← integral_smul]
  --> ⊢ ∫ (a : Space), (2 * π) ^ 3 • ((starRingEnd ℂ) (complexWave p a) * complexWave q a) = …
  refine integral_congr_ae (.of_forall fun k => ?_)
  --> k : Space
  --> ⊢ (fun a => (2 * π) ^ 3 • ((starRingEnd ℂ) (complexWave p a) * complexWave q a)) k = complexWave (q - star p) k
  simp only [complexWave, Set.indicator]
  --> ⊢ (2 * π) ^ 3 • ((starRingEnd ℂ) (if k ∈ ball 0 1 then ((2 * π) ^ 3)⁻¹ • Complex.exp ((ofSpace k).dot p * I) else 0) * if k ∈ ball 0 1 then ((2 * π) ^ 3)⁻¹ • Complex.exp ((ofSpace k).dot q * I) else 0) = if k ∈ ball 0 1 then ((2 * π) ^ 3)⁻¹ • Complex.exp ((ofSpace k).dot (q - star p) * I) else 0
  split_ifs
  --> h✝ : k ∈ ball 0 1
  --> ⊢ (2 * π) ^ 3 • ((starRingEnd ℂ) (((2 * π) ^ 3)⁻¹ • Complex.exp ((ofSpace k).dot p * I)) * …) = …
  · rw [RCLike.conj_smul, smul_mul_assoc, smul_inv_smul₀ (by positivity), mul_smul_comm,
      ← Complex.exp_conj, ← Complex.exp_add]
    --> ⊢ ((2 * π) ^ 3)⁻¹ • Complex.exp ((starRingEnd ℂ) ((ofSpace k).dot p * I) + (ofSpace k).dot q * I) = …
    exact congrArg (_ • Complex.exp ·)
      (by simp [ComplexPoint.ofSpace_dot, inner_sub_right, inner_add_right]; /-> ⊢ -((↑(inner ℝ k p.re) + -(↑(inner ℝ k p.im) * I)) * I) + (↑(inner ℝ k q.re) + ↑(inner ℝ k q.im) * I) * I = (↑(inner ℝ k q.re) - ↑(inner ℝ k p.re) + (↑(inner ℝ k q.im) + ↑(inner ℝ k p.im)) * I) * I -/ ring)
  --> h✝ : k ∉ ball 0 1  ⊢ (2 * π) ^ 3 • ((starRingEnd ℂ) 0 * 0) = 0
  · rw [mul_zero, smul_zero]

/-- The squared norm, as an integral over slices of the Fermi ball. -/
theorem norm_complexVec_sq :
    ‖complexVec p‖ ^ 2 =
      ((2 * π) ^ 3)⁻¹ * ∫ x in -1..1, (1 ^ 2 - x ^ 2) * π * exp (-2 * (‖p.im‖ * x)) := by
  have e (k : Space) : (ofSpace k).dot (p - star p) * I = (-2 * inner ℝ k p.im : ℝ) := by
    simp [ComplexPoint.ofSpace_dot, inner_add_right, mul_assoc, two_mul]
  rw [← inner_self_eq_norm_sq (𝕜 := ℂ), inner_complexVec, complexWave,
    integral_indicator measurableSet_ball, integral_smul, RCLike.smul_re]
  --> ⊢ ((2 * π) ^ 3)⁻¹ * RCLike.re (∫ (a : Space) in ball 0 1, Complex.exp ((ofSpace a).dot (p - star p) * I)) = …
  simp only [e, ← Complex.ofReal_exp, integral_complex_ofReal]
  --> ⊢ ((2 * π) ^ 3)⁻¹ * RCLike.re ↑(∫ (x : Space) in ball 0 1, rexp (-2 * inner ℝ x p.im)) = …
  exact congrArg (_ * ·)
    (integral_ball_comp_inner (f := fun x => exp (-2 * x)) zero_le_one (by fun_prop) _)

theorem continuous_norm_complexVec : Continuous (‖complexVec ·‖) := by
  refine .congr (.sqrt ?_) fun _ => sqrt_sq (norm_nonneg _)
  --> ⊢ Continuous fun x => ‖complexVec x‖ ^ 2
  simp only [norm_complexVec_sq]
  --> ⊢ Continuous fun x => ((2 * π) ^ 3)⁻¹ * ∫ (x_1 : ℝ) in -1..1, (1 ^ 2 - x_1 ^ 2) * π * rexp (-2 * (‖x.im‖ * x_1))
  fun_prop

/-- The overlap of a hole with any orbital is entire in the hole's position. -/
theorem differentiable_inner_complexVec (v : Orbital) : Differentiable ℂ (⟪v, complexVec ·⟫) :=
  differentiable_inner_of_gram continuous_norm_complexVec (fun p => by
    --> ⊢ Differentiable ℂ fun x => ⟪complexVec p, complexVec x⟫
    simp only [inner_complexVec]
    --> ⊢ Differentiable ℂ fun x => ∫ (k : Space), complexWave (x - star p) k
    exact isEntireField_complexWave.differentiable_integral.comp (differentiable_id.sub_const _)) v

/-- A bound on the squared norm of a hole at the height `σ`. The shift avoids `0 / 0`. -/
noncomputable def holeSize (σ : ℝ) : ℝ :=
  let t := 2 * σ + 0.01
  ((t - 1) * exp t + (t + 1) * exp (-t)) / (4 * π ^ 2 * t ^ 3)

/-- The norm of a hole grows with its distance from real space. -/
theorem norm_complexVec_sq_le {p : ComplexPoint} (h : ‖p.im‖ ≤ σ) :
    ‖complexVec p‖ ^ 2 ≤ holeSize σ := by
  -- Slice the Fermi ball across the imaginary part of the position.
  have key {t : ℝ} (ht : t ≠ 0) : ∫ x in -1..1, (1 ^ 2 - x ^ 2) * π * exp (t * x) =
      2 * π * ((t - 1) * exp t + (t + 1) * exp (-t)) / t ^ 3 := by
    refine (intervalIntegral.integral_eq_sub_of_hasDerivAt (fun x _ =>
        have hd := (hasDerivAt_id' x).const_mul t
        (((((hd.sub_const 1).fun_pow 2).const_sub (t ^ 2 - 1)).fun_mul hd.exp).mul_const
          (π / t ^ 3)).congr_deriv ?_)
      (Continuous.intervalIntegrable (by fun_prop) _ _)).trans ?_
    --> x : ℝ;  x✝ : x ∈ Set.uIcc (-1) 1;  hd : HasDerivAt (fun y => t * y) (t * 1) x
    --> ⊢ (-(↑2 * (t * x - 1) ^ (2 - 1) * (t * 1)) * rexp (t * x) + (t ^ 2 - 1 - (t * x - 1) ^ 2) * (rexp (t * x) * (t * 1))) * (π / t ^ 3) = (1 ^ 2 - x ^ 2) * π * rexp (t * x)
    · push_cast; /-> ⊢ (-(2 * (t * x - 1) ^ 1 * (t * 1)) * rexp (t * x) + …) * (π / t ^ 3) = (1 ^ 2 - x ^ 2) * π * rexp (t * x) -/ field
    --> ⊢ (t ^ 2 - 1 - (t * 1 - 1) ^ 2) * rexp (t * 1) * (π / t ^ 3) - (t ^ 2 - 1 - (t * -1 - 1) ^ 2) * rexp (t * -1) * (π / t ^ 3) = …
    · rw [mul_one, mul_neg_one]; /-> ⊢ (t ^ 2 - 1 - (t - 1) ^ 2) * rexp t * (π / t ^ 3) - (t ^ 2 - 1 - (-t - 1) ^ 2) * rexp (-t) * (π / t ^ 3) = … -/ ring
  have h₀ := norm_nonneg p.im
  --> h₀ : 0 ≤ ‖p.im‖
  obtain ⟨t, e⟩ : ∃ t, 2 * σ + 0.01 = t := ⟨_, rfl⟩
  have ht : 0 < t := by linarith
  -- By convexity, the extreme imaginary parts are the worst.
  obtain ⟨a, b, ha, hb, h₁, hab⟩ :=
    (Convex.mem_Icc (neg_le_self ht.le) (z := -2 * ‖p.im‖)).1 ⟨by linarith, by linarith⟩
  --> a b : ℝ;  ha : 0 ≤ a;  hb : 0 ≤ b;  h₁ : a + b = 1;  hab : a * -t + b * t = -2 * ‖p.im‖
  have hi (t : ℝ) : IntervalIntegrable (fun x => (1 ^ 2 - x ^ 2) * π * exp (t * x)) volume (-1) 1 :=
    Continuous.intervalIntegrable (by fun_prop) _ _
  simp only [norm_complexVec_sq, holeSize, e, ← mul_assoc, ← hab]
  --> ⊢ ((2 * π) ^ 3)⁻¹ * ∫ (x : ℝ) in -1..1, (1 ^ 2 - x ^ 2) * π * rexp ((a * -t + b * t) * x) ≤ ((t - 1) * rexp t + (t + 1) * rexp (-t)) / (4 * π ^ 2 * t ^ 3)
  refine (mul_le_mul_of_nonneg_left (intervalIntegral.integral_mono_on (by norm_num) (hi _)
    (((hi (-t)).const_mul a).add ((hi t).const_mul b)) fun x hx => ?_) (by positivity)).trans_eq ?_
  --> x : ℝ;  hx : x ∈ Set.Icc (-1) 1
  --> ⊢ … ≤ a * ((1 ^ 2 - x ^ 2) * π * rexp (-t * x)) + b * ((1 ^ 2 - x ^ 2) * π * rexp (t * x))
  · have := convexOn_exp.2 (Set.mem_univ (-t * x)) (Set.mem_univ (t * x)) ha hb h₁
    --> this : rexp (a • (-t * x) + b • (t * x)) ≤ a • rexp (-t * x) + b • rexp (t * x)
    simp only [smul_eq_mul, ← mul_assoc, ← add_mul] at this
    --> this : rexp ((a * -t + b * t) * x) ≤ a * rexp (-t * x) + b * rexp (t * x)
    linarith [mul_le_mul_of_nonneg_left this
      (mul_nonneg (sub_nonneg.2 (sq_le_sq' hx.1 hx.2)) pi_pos.le)]
  --> ⊢ ((2 * π) ^ 3)⁻¹ * ∫ (u : ℝ) in -1..1, a * ((1 ^ 2 - u ^ 2) * π * rexp (-t * u)) + b * ((1 ^ 2 - u ^ 2) * π * rexp (t * u)) = …
  · rw [intervalIntegral.integral_add ((hi _).const_mul a) ((hi _).const_mul b),
      intervalIntegral.integral_const_mul, intervalIntegral.integral_const_mul, key ht.ne',
      key (neg_ne_zero.2 ht.ne'), neg_neg, eq_sub_of_add_eq h₁]
    --> ⊢ ((2 * π) ^ 3)⁻¹ * ((1 - b) * (2 * π * ((-t - 1) * rexp (-t) + (-t + 1) * rexp t) / (-t) ^ 3) + b * (2 * π * … / t ^ 3)) = ((t - 1) * rexp t + (t + 1) * rexp (-t)) / (4 * π ^ 2 * t ^ 3)
    field

theorem ν_le_holeSize (h : 0 ≤ σ) : ν ≤ holeSize σ := by
  simpa only [complexVec_ofSpace, norm_fermiVec_sq] using
    norm_complexVec_sq_le (p := ofSpace 0) (norm_zero.trans_le h)

end Holes

/-! ### Determinants with sources -/

/-- The operator `P g P`. -/
noncomputable abbrev compress (g : Space → ℂ) : Orbital →L[ℂ] Orbital :=
  mixture volume (fermiVec 1) g

/-- The source that takes an electron from one end of a dipole to the other. -/
noncomputable def sourceOp (A : ComplexEnds) : Orbital →L[ℂ] Orbital :=
  ketBra (complexVec A.2) (complexVec (star A.1))

/-- The determinant of `T[u] + K`. -/
noncomputable def sourceDet (u : Space → ℂ) (K : Orbital →L[ℂ] Orbital) : ℂ :=
  fredholmDet (1 + compress (u · - 1) + K)

variable {g u : Space → ℂ} {G G' : Space → ℝ} {A : ComplexEnds} {σ Λ : ℝ}
  {K : Orbital →L[ℂ] Orbital}

theorem _root_.Jellium.Math.EndsInStrip.holeSize_pos (h : EndsInStrip σ A) : 0 < holeSize σ :=
  ν_pos.trans_le (ν_le_holeSize ((norm_nonneg _).trans h.1))

theorem _root_.Jellium.Math.EndsInStrip.norm_le (h : EndsInStrip σ A) :
    ‖complexVec (star A.1)‖ ≤ √(holeSize σ) ∧ ‖complexVec A.2‖ ≤ √(holeSize σ) :=
  ⟨le_sqrt_of_sq_le (norm_complexVec_sq_le ((norm_neg A.1.im).trans_le h.1)),
    le_sqrt_of_sq_le (norm_complexVec_sq_le h.2)⟩

theorem _root_.Jellium.Math.EndsInStrip.norm_mul_le (h : EndsInStrip σ A) :
    ‖complexVec (star A.1)‖ * ‖complexVec A.2‖ ≤ holeSize σ :=
  (mul_le_mul h.norm_le.1 h.norm_le.2 (norm_nonneg _) (sqrt_nonneg _)).trans_eq
    (mul_self_sqrt h.holeSize_pos.le)

theorem _root_.Jellium.Math.EndsInStrip.traceLe (h : EndsInStrip σ A) :
    TraceLe (sourceOp A) (holeSize σ) :=
  (traceLe_ketBra _ _).mono h.norm_mul_le

theorem norm_inner_fermiVec_mul_le (v w : Orbital) (t : Space) :
    ‖⟪fermiVec 1 t, w⟫ * ⟪v, fermiVec 1 t⟫‖ ≤ √ν * ‖w‖ * (‖v‖ * √ν) :=
  norm_fermiVec_eq t ▸ norm_mul_le_of_le (norm_inner_le_norm _ _) (norm_inner_le_norm _ _)

theorem integrable_mul_inner_fermiVec (hg : Integrable g) (v w : Orbital) :
    Integrable fun t => g t * (⟪fermiVec 1 t, w⟫ * ⟪v, fermiVec 1 t⟫) :=
  hg.mul_bdd (Continuous.aestronglyMeasurable (by fun_prop))
    (.of_forall (norm_inner_fermiVec_mul_le v w))

/-- The trace norm of an integral of operators of rank one. -/
theorem traceLe_compress_mul (hg : Integrable g) (Y : Orbital →L[ℂ] Orbital) :
    TraceLe (compress g * Y) ((∫ t, ‖g t‖ * ‖star Y (fermiVec 1 t)‖) * √ν) := by
  refine ⟨((isFrame_fermiVec 1).isTraceClass_mixture hg).mul_right Y, fun n v w hv hw => ?_⟩
  --> n : ℕ;  v w : Fin n → Orbital;  hv : Orthonormal ℂ v;  hw : Orthonormal ℂ w
  --> ⊢ ∑ i, ‖⟪v i, (compress g * Y) (w i)⟫‖ ≤ (∫ (t : Space), ‖g t‖ * ‖(star Y) (fermiVec 1 t)‖) * √ν
  refine (Finset.sum_le_sum fun i _ =>
    (congrArg norm ((isFrame_fermiVec 1).inner_mixture hg (v i) (Y (w i)))).trans_le
      (norm_integral_le_integral_norm _)).trans ?_
  --> ⊢ ∑ i, ∫ (a : Space), ‖g a * (⟪fermiVec 1 a, Y (w i)⟫ * ⟪v i, fermiVec 1 a⟫)‖ ∂volume ≤ …
  rw [← integral_finsetSum _ fun _ _ => (integrable_mul_inner_fermiVec hg _ _).norm,
    ← integral_mul_const]
  --> ⊢ ∫ (a : Space), ∑ i, … ≤ ∫ (a : Space), ‖g a‖ * ‖(star Y) (fermiVec 1 a)‖ * √ν
  refine integral_mono_of_nonneg (.of_forall fun _ => Finset.sum_nonneg fun _ _ => norm_nonneg _)
    ((hg.norm.mul_bdd (Continuous.aestronglyMeasurable (by fun_prop)) (.of_forall fun t =>
      (norm_norm _).trans_le ((star Y).le_opNorm_of_le (norm_fermiVec_eq t).le))).mul_const _)
    (.of_forall fun t => ?_)
  --> t : Space  ⊢ (fun a => …) t ≤ (fun a => …) t
  simp only [norm_mul (g t), ← Finset.mul_sum, mul_assoc]
  --> ⊢ ‖g t‖ * ∑ i, ‖⟪fermiVec 1 t, Y (w i)⟫ * ⟪v i, fermiVec 1 t⟫‖ ≤ ‖g t‖ * (‖(star Y) (fermiVec 1 t)‖ * √ν)
  refine mul_le_mul_of_nonneg_left ?_ (norm_nonneg _)
  --> ⊢ ∑ i, ‖⟪fermiVec 1 t, Y (w i)⟫ * ⟪v i, fermiVec 1 t⟫‖ ≤ ‖(star Y) (fermiVec 1 t)‖ * √ν
  simpa only [← inner_star_apply, star_star, norm_fermiVec_eq] using
    sum_norm_inner_mul_le hv hw (fermiVec 1 t) (star Y (fermiVec 1 t))

/-- The trace norm of `P g P` is at most the density times `∫ |g|`. -/
theorem traceLe_compress (hg : Integrable g) : TraceLe (compress g) ((∫ t, ‖g t‖) * ν) := by
  simpa only [mul_one, star_one, one_apply_eq_self, norm_fermiVec_eq, integral_mul_const, mul_assoc,
      mul_self_sqrt ν_pos.le] using
    traceLe_compress_mul hg 1

/-- The quadratic form of `1 + P g P`, as an integral. -/
theorem inner_add_inner_compress (hg : Integrable g) (v w : Orbital) :
    let F (t : Space) := (1 + g t) * (⟪fermiVec 1 t, w⟫ * ⟪v, fermiVec 1 t⟫)
    Integrable F ∧
    ⟪v, w⟫ + ⟪v, compress g w⟫ = ⟪v - fermiProj 1 v, w - fermiProj 1 w⟫ + ∫ t, F t := by
  have e : (fun t => (fermiProj 1 w).toFun t * conj ((fermiProj 1 v).toFun t)) =ᵐ[volume]
      fun t => ⟪fermiVec 1 t, w⟫ * ⟪v, fermiVec 1 t⟫ := by
    filter_upwards [toFun_fermiProj 1 v, toFun_fermiProj 1 w] with t h₁ h₂
    --> t : Space;  h₁ : ((fermiProj 1) v).toFun t = ⟪fermiVec 1 t, v⟫
    --> h₂ : ((fermiProj 1) w).toFun t = ⟪fermiVec 1 t, w⟫
    --> ⊢ ((fermiProj 1) w).toFun t * (starRingEnd ℂ) (((fermiProj 1) v).toFun t) = ⟪fermiVec 1 t, w⟫ * ⟪v, fermiVec 1 t⟫
    rw [h₁, h₂, inner_conj_symm]
  have h₁ := ((Orbital.memLp _).integrable_mul (Orbital.memLp _).star).congr e
  --> h₁ : Integrable (fun t => ⟪fermiVec 1 t, w⟫ * ⟪v, fermiVec 1 t⟫) volume
  have h₂ := integrable_mul_inner_fermiVec hg v w
  --> h₂ : Integrable (fun t => g t * (⟪fermiVec 1 t, w⟫ * ⟪v, fermiVec 1 t⟫)) volume
  simp only [one_add_mul]
  --> ⊢ Integrable (fun t => ⟪fermiVec 1 t, w⟫ * ⟪v, fermiVec 1 t⟫ + g t * …) volume ∧ ⟪v, w⟫ + ⟪v, (compress g) w⟫ = … + ∫ (t : Space), ⟪fermiVec 1 t, w⟫ * ⟪v, fermiVec 1 t⟫ + g t * (⟪fermiVec 1 t, w⟫ * ⟪v, fermiVec 1 t⟫)
  refine ⟨h₁.add h₂, ?_⟩
  --> ⊢ ⟪v, w⟫ + ⟪v, (compress g) w⟫ = ⟪v - (fermiProj 1) v, w - (fermiProj 1) w⟫ + ∫ (t : Space), ⟪fermiVec 1 t, w⟫ * ⟪v, fermiVec 1 t⟫ + g t * (⟪fermiVec 1 t, w⟫ * ⟪v, fermiVec 1 t⟫)
  rw [integral_add h₁ h₂, ← integral_congr_ae e, ← Orbital.inner_eq,
    (isFrame_fermiVec 1).inner_mixture hg]
  --> ⊢ ⟪v, w⟫ + ∫ (x : Space), g x * (⟪fermiVec 1 x, w⟫ * ⟪v, fermiVec 1 x⟫) ∂volume = … + (⟪(fermiProj 1) v, (fermiProj 1) w⟫ + ∫ (a : Space), g a * (⟪fermiVec 1 a, w⟫ * ⟪v, fermiVec 1 a⟫))
  simp only [inner_sub_left, inner_sub_right, ← inner_star_apply, star_fermiProj,
    show fermiProj 1 (fermiProj 1 w) = fermiProj 1 w from congrArg (· w) (fermiProj_mul_self 1)]
  --> ⊢ … = ⟪v, w⟫ - ⟪v, (fermiProj 1) w⟫ - (⟪v, (fermiProj 1) w⟫ - ⟪v, (fermiProj 1) w⟫) + (⟪v, (fermiProj 1) w⟫ + ∫ (x : Space), g x * (⟪fermiVec 1 x, w⟫ * ⟪v, fermiVec 1 x⟫))
  ring

/-- The trace of `P G P` is the density times the integral of `G`. -/
theorem re_trace_compress (hG : Integrable G) : (trace (compress (G ·))).re = (∫ t, G t) * ν := by
  rw [trace_mixture_fermiVec 1 (g := (G ·)) hG.ofReal, integral_complex_ofReal,
    Complex.re_mul_ofReal]
  --> ⊢ (↑(∫ (x : Space), G x)).re * fermiKernel 1 0 = (∫ (t : Space), G t) * ν
  rfl

theorem inner_mul_inner_swap (v w : Orbital) : ⟪v, w⟫ * ⟪w, v⟫ = (‖⟪v, w⟫‖ ^ 2 : ℝ) := by
  rw [← inner_conj_symm w, Complex.mul_conj', Complex.ofReal_pow]

/-- The expectation of `P G P` in an orbital. -/
theorem re_inner_compress (hG : Integrable G) (v : Orbital) :
    Integrable (fun t => G t * ‖⟪fermiVec 1 t, v⟫‖ ^ 2) ∧
    ⟪v, compress (G ·) v⟫.re = ∫ t, G t * ‖⟪fermiVec 1 t, v⟫‖ ^ 2 := by
  have hc : Integrable fun t => (G t : ℂ) := hG.ofReal
  have := And.intro (integrable_mul_inner_fermiVec hc v v)
    ((isFrame_fermiVec 1).inner_mixture hc v v)
  --> this : Integrable (fun t => ↑(G t) * (⟪fermiVec 1 t, v⟫ * ⟪v, fermiVec 1 t⟫)) volume ∧ ⟪v, (mixture volume (fermiVec 1) fun t => ↑(G t)) v⟫ = ∫ (x : Space), ↑(G x) * (⟪fermiVec 1 x, v⟫ * ⟪v, fermiVec 1 x⟫) ∂volume
  simp only [inner_mul_inner_swap, ← Complex.ofReal_mul, integral_complex_ofReal] at this
  --> this : Integrable (fun t => ↑(G t * ‖⟪fermiVec 1 t, v⟫‖ ^ 2)) volume ∧ … = ↑(∫ (x : Space), G x * ‖⟪fermiVec 1 x, v⟫‖ ^ 2 ∂volume)
  exact ⟨this.1.re, congrArg Complex.re this.2⟩

/-- The two sides of `T[u]` may share `|u|` in any way. -/
theorem dominate_compress (hu : Integrable (u · - 1)) (hG : Integrable G) (hG' : Integrable G')
    (h : ∀ t, ∃ α β : ℝ, ‖u t‖ = α * β ∧ α ^ 2 ≤ 1 + G t ∧ β ^ 2 ≤ 1 + G' t) :
    Dominate (compress (G ·)) (compress (G' ·)) (1 + compress (u · - 1)) := fun v w => by
  -- Each form is a part outside the sea, plus an integral over space.
  --> ⊢ 2 * ‖⟪v, (1 + compress fun x => u x - 1) w⟫‖ ≤ ‖v‖ ^ 2 + ⟪v, (compress fun x => ↑(G x)) v⟫.re + (‖w‖ ^ 2 + ⟪w, (compress fun x => ↑(G' x)) w⟫.re)
  have key {G : Space → ℝ} (hG : Integrable G) (v : Orbital) :
      Integrable (fun t => (1 + G t) * ‖⟪fermiVec 1 t, v⟫‖ ^ 2) ∧
      ‖v‖ ^ 2 + ⟪v, compress (G ·) v⟫.re =
        ‖v - fermiProj 1 v‖ ^ 2 + ∫ t, (1 + G t) * ‖⟪fermiVec 1 t, v⟫‖ ^ 2 := by
    have := inner_add_inner_compress (g := (G ·)) hG.ofReal v v
    --> this : have F := fun t => (1 + ↑(G t)) * (⟪fermiVec 1 t, v⟫ * ⟪v, fermiVec 1 t⟫); Integrable F volume ∧ ⟪v, v⟫ + ⟪v, (compress fun x => ↑(G x)) v⟫ = ⟪v - (fermiProj 1) v, v - (fermiProj 1) v⟫ + ∫ (t : Space), F t
    simp only [inner_mul_inner_swap, ← Complex.ofReal_one, ← Complex.ofReal_add,
      ← Complex.ofReal_mul, integral_complex_ofReal] at this
    --> this : Integrable (fun t => ↑((1 + G t) * ‖⟪fermiVec 1 t, v⟫‖ ^ 2)) volume ∧ … = … + ↑(∫ (x : Space), (1 + G x) * ‖⟪fermiVec 1 x, v⟫‖ ^ 2)
    rw [← inner_self_eq_norm_sq (𝕜 := ℂ), ← inner_self_eq_norm_sq (𝕜 := ℂ)]
    --> ⊢ … ∧ RCLike.re ⟪v, v⟫ + … = RCLike.re ⟪v - (fermiProj 1) v, v - (fermiProj 1) v⟫ + …
    exact ⟨this.1.re, congrArg Complex.re this.2⟩
  obtain ⟨hv, ev⟩ := key hG v
  --> hv : Integrable (fun t => (1 + G t) * ‖⟪fermiVec 1 t, v⟫‖ ^ 2) volume
  --> ev : ‖v‖ ^ 2 + ⟪v, (compress fun x => ↑(G x)) v⟫.re = ‖v - (fermiProj 1) v‖ ^ 2 + ∫ (t : Space), (1 + G t) * ‖⟪fermiVec 1 t, v⟫‖ ^ 2
  obtain ⟨hw, ew⟩ := key hG' w
  --> hw : Integrable (fun t => (1 + G' t) * ‖⟪fermiVec 1 t, w⟫‖ ^ 2) volume
  --> ew : ‖w‖ ^ 2 + ⟪w, (compress fun x => ↑(G' x)) w⟫.re = ‖w - (fermiProj 1) w‖ ^ 2 + ∫ (t : Space), (1 + G' t) * ‖⟪fermiVec 1 t, w⟫‖ ^ 2
  rw [ev, ew, add_apply, inner_add_right, one_apply_eq_self, (inner_add_inner_compress hu v w).2,
    add_add_add_comm, ← integral_add hv hw]
  --> ⊢ 2 * ‖⟪v - (fermiProj 1) v, w - (fermiProj 1) w⟫ + ∫ (t : Space), (fun t => (1 + (u t - 1)) * (⟪fermiVec 1 t, w⟫ * ⟪v, fermiVec 1 t⟫)) t‖ ≤ ‖v - (fermiProj 1) v‖ ^ 2 + ‖w - (fermiProj 1) w‖ ^ 2 + ∫ (a : Space), (1 + G a) * ‖⟪fermiVec 1 a, v⟫‖ ^ 2 + (1 + G' a) * ‖⟪fermiVec 1 a, w⟫‖ ^ 2
  grw [norm_add_le, mul_add, two_mul_norm_inner_le]
  --> ⊢ … + 2 * ‖∫ (t : Space), (fun t => (1 + (u t - 1)) * (⟪fermiVec 1 t, w⟫ * ⟪v, fermiVec 1 t⟫)) t‖ ≤ ‖v - (fermiProj 1) v‖ ^ 2 + ‖w - (fermiProj 1) w‖ ^ 2 + …
  rw [add_le_add_iff_left, ← le_div_iff₀' two_pos, ← integral_div]
  --> ⊢ … ≤ ∫ (a : Space), ((1 + G a) * ‖⟪fermiVec 1 a, v⟫‖ ^ 2 + …) / 2
  refine norm_integral_le_of_norm_le ((hv.add hw).div_const 2) (.of_forall fun t => ?_)
  -- At each point, use `2 a b ≤ a² + b²`.
  --> t : Space  ⊢ ‖…‖ ≤ ((1 + G t) * ‖⟪fermiVec 1 t, v⟫‖ ^ 2 + (1 + G' t) * ‖⟪fermiVec 1 t, w⟫‖ ^ 2) / 2
  obtain ⟨α, β, e, hα, hβ⟩ := h t
  --> α β : ℝ;  e : ‖u t‖ = α * β;  hα : α ^ 2 ≤ 1 + G t;  hβ : β ^ 2 ≤ 1 + G' t
  simp only [add_sub_cancel, norm_mul, norm_inner_symm v, e]
  --> ⊢ α * β * (‖⟪fermiVec 1 t, w⟫‖ * ‖⟪fermiVec 1 t, v⟫‖) ≤ …
  generalize ‖⟪fermiVec 1 t, v⟫‖ = x, ‖⟪fermiVec 1 t, w⟫‖ = y
  --> x y : ℝ  ⊢ α * β * (y * x) ≤ ((1 + G t) * x ^ 2 + (1 + G' t) * y ^ 2) / 2
  linear_combination (two_mul_le_add_sq (α * x) (β * y) + x ^ 2 * hα + y ^ 2 * hβ) / 2

/-- **The determinant of any kick** is bounded by the integral of `|u| - 1`. -/
theorem detLe_compress (hu : Integrable (u · - 1)) (hG : Integrable G) (h : ∀ t, ‖u t‖ ≤ 1 + G t) :
    DetLe (1 + compress (u · - 1)) ((∫ t, G t) * ν) := by
  have hc := (traceLe_compress (g := (G ·)) hG.ofReal).1
  --> hc : IsTraceClass (compress fun x => ↑(G x))
  simpa only [re_trace_compress hG, add_self_div_two] using
    (dominate_compress hu hG hG fun t => ⟨√‖u t‖, √‖u t‖, by simp [h]⟩).detLe
      (HasDet.one.add (traceLe_compress hu).1) hc hc

/-- The determinant is affine in each source. -/
theorem sourceDet_add_smul_sourceOp (hu : Integrable (u · - 1)) (hK : IsTraceClass K) (c : ℂ)
    (A : ComplexEnds) :
    sourceDet u (K + c • sourceOp A) =
      sourceDet u K + c * (sourceDet u (K + sourceOp A) - sourceDet u K) := by
  simpa only [minorDet, sourceDet, sourceOp, add_assoc] using
    ((HasDet.one.add (traceLe_compress hu).1).add hK).minorDet_add_smul_ketBra ![] ![] c _ _

theorem sourceOp_ofDipole (A : Space × Space) :
    sourceOp (ofDipole A) = ketBra (fermiVec 1 A.2) (fermiVec 1 A.1) := by
  simp only [sourceOp, ofDipole, star_ofSpace, complexVec_ofSpace]

theorem sourceDet_zero (u : Space → ℂ) : sourceDet u 0 = seaDet 1 u := by
  simp only [sourceDet, seaDet, seaMoment, frameMoment, minorDet, add_zero]

/-- The moment with one electron removed, for complex ends. -/
noncomputable def complexMoment (u : Space → ℂ) (A : ComplexEnds) : ℂ :=
  sourceDet u (sourceOp A) - seaDet 1 u

/-- For real ends, this is the moment that we set out to continue. -/
theorem complexMoment_ofDipole (u : Space → ℂ) (A : Space × Space) :
    complexMoment u (ofDipole A) = seaMoment 1 u ![A.1] ![A.2] := by
  simp only [complexMoment, sourceDet, sourceOp_ofDipole, seaDet, seaMoment, frameMoment, minorDet,
    Matrix.cons_val_zero]

theorem sourceDet_smul_sourceOp (hu : Integrable (u · - 1)) (c : ℂ) (A : ComplexEnds) :
    sourceDet u (c • sourceOp A) = seaDet 1 u + c * complexMoment u A := by
  simpa only [zero_add, sourceDet_zero, complexMoment] using
    sourceDet_add_smul_sourceOp hu .zero c A

/-- The growth of the overlap and of the one-body density matrix. -/
theorem norm_complexMoment_le (hu : Integrable (u · - 1)) (h : DetLe (1 + compress (u · - 1)) Λ)
    (hA : EndsInStrip σ A) :
    ‖seaDet 1 u‖ ≤ exp Λ ∧ ‖complexMoment u A‖ ≤ holeSize σ * exp (Λ + 1) := by
  have key (c : ℝ) : ‖seaDet 1 u + c * complexMoment u A‖ ≤ exp (Λ + |c| * holeSize σ) := by
    rw [← sourceDet_smul_sourceOp hu, ← norm_eq_abs, ← Complex.norm_real]
    --> ⊢ ‖sourceDet u (↑c • sourceOp A)‖ ≤ rexp (Λ + ‖↑c‖ * holeSize σ)
    exact h.2 _ _ (hA.traceLe.smul c)
  -- Take the difference of two opposite sources, each of trace norm at most 1.
  have := norm_sub_le_of_le (key (holeSize σ)⁻¹) (key (-(holeSize σ)⁻¹))
  --> this : ‖seaDet 1 u + ↑(holeSize σ)⁻¹ * complexMoment u A - (seaDet 1 u + ↑(-(holeSize σ)⁻¹) * complexMoment u A)‖ ≤ rexp (Λ + |(holeSize σ)⁻¹| * holeSize σ) + rexp (Λ + |(-(holeSize σ)⁻¹)| * holeSize σ)
  have h₀ := hA.holeSize_pos
  --> h₀ : 0 < holeSize σ
  rw [abs_neg, abs_of_pos (inv_pos.2 h₀), inv_mul_cancel₀ h₀.ne', add_sub_add_left_eq_sub,
    ← sub_mul, ← Complex.ofReal_sub, sub_neg_eq_add, norm_mul,
    Complex.norm_of_nonneg (by positivity)] at this
  --> this : ((holeSize σ)⁻¹ + (holeSize σ)⁻¹) * ‖complexMoment u A‖ ≤ rexp (Λ + 1) + rexp (Λ + 1)
  exact ⟨by simpa using key 0, (inv_mul_le_iff₀ h₀).1 (by linarith)⟩

/-! ### Analyticity -/

variable {E : Type*} [NormedAddCommGroup E] [NormedSpace ℂ E]

/-- The source depends analytically on the ends. -/
theorem isEntireOp_sourceOp {A : E → ComplexEnds} (hA : Differentiable ℂ A) :
    IsEntireOp fun x => sourceOp (A x) := by
  refine ⟨fun v w => ?_, _,
    (continuous_norm_complexVec.comp hA.continuous.fst.star).mul
      (continuous_norm_complexVec.comp hA.continuous.snd),
    fun _ => traceLe_ketBra _ _⟩
  --> v w : Orbital  ⊢ Differentiable ℂ fun x => ⟪v, ((fun x => sourceOp (A x)) x) w⟫
  have : Differentiable ℂ fun p : ComplexPoint => conj ⟪w, complexVec (star p)⟫ := fun p =>
    (differentiable_inner_complexVec w _).comp_semilinear₂ (starL ℂ).toContinuousLinearMap
      (starL ℂ).toContinuousLinearMap
  simp only [sourceOp, ketBra_apply, inner_smul_right, inner_conj_symm] at this ⊢
  --> this : Differentiable ℂ fun p => ⟪complexVec (star p), w⟫
  --> ⊢ Differentiable ℂ fun x => ⟪complexVec (star (A x).1), w⟫ * ⟪v, complexVec (A x).2⟫
  exact (this.comp hA.fst).mul ((differentiable_inner_complexVec v).comp hA.snd)

variable [FiniteDimensional ℂ E] {u : E → Space → ℂ} (hu : IsEntireField fun x t => u x t - 1)
include hu

/-- The determinant of an entire family is entire. -/
theorem differentiable_sourceDet {K : E → Orbital →L[ℂ] Orbital} (hK : IsEntireOp K) :
    Differentiable ℂ fun x => sourceDet (u x) (K x) := by
  obtain ⟨C, hC, h⟩ := hu.exists_integral_le
  --> C : E → ℝ;  hC : Continuous C;  h : ∀ (x : E), ∫ (t : Space), ‖u x t - 1‖ ≤ C x
  simp only [sourceDet, add_assoc]
  --> ⊢ Differentiable ℂ fun x => fredholmDet (1 + ((compress fun x_1 => u x x_1 - 1) + K x))
  refine (IsEntireOp.add
    ⟨fun v w => ?_, _, hC.mul_const ν, fun x => (traceLe_compress (hu.integrable x)).mono
      (mul_le_mul_of_nonneg_right (h x) ν_pos.le)⟩ hK).differentiable_det
  --> v w : Orbital  ⊢ Differentiable ℂ fun x => ⟪v, (compress fun t => u x t - 1) w⟫
  simp only [(isFrame_fermiVec 1).inner_mixture (hu.integrable _)]
  --> ⊢ Differentiable ℂ fun x => ∫ (x_1 : Space), (u x x_1 - 1) * (⟪fermiVec 1 x_1, w⟫ * ⟪v, fermiVec 1 x_1⟫) ∂volume
  exact IsEntireField.differentiable_integral <|
    hu.of_le (fun x => (hu.measurable x).fun_mul (Continuous.measurable (by fun_prop)))
      (fun t => (hu.differentiable t).mul_const _)
      continuous_const fun _ t => norm_mul_le_of_le le_rfl (norm_inner_fermiVec_mul_le v w t)

theorem differentiable_seaDet : Differentiable ℂ fun x => seaDet 1 (u x) := by
  simpa only [sourceDet_zero] using differentiable_sourceDet hu (.const traceLe_zero)

theorem differentiable_complexMoment {A : E → ComplexEnds} (hA : Differentiable ℂ A) :
    Differentiable ℂ fun x => complexMoment (u x) (A x) :=
  (differentiable_sourceDet hu (isEntireOp_sourceOp hA)).sub (differentiable_seaDet hu)

end Jellium.Growth

end Jellium.Upper.Growth.Sources

section Jellium.Upper.Sharp.Setting

/-!
# The correlation of two dipoles in the kicked sea

The pair phase is `J 0` for parallel spins and `J 1` for opposite ones, and `kF = 1`. The Coulomb
energy is an integral of the `correlation` of two dipoles. Its long range comes from pairs that
one dipole excites and the other absorbs. That part is bounded by an integral over one wave vector,
and we sum the `remainder` on a grid.

A dipole is the pair of positions that one electron has in the ket and in the bra. It multiplies all
other electrons by a phase `u`, its kick. By Thouless's theorem the kicked sea is described by the
particle-hole amplitude `Z[u] = Q u T[u]⁻¹`. `ν` is the density of one spin.

The folders of the sharp kick are:

* `Charge`: the one-body unitary, which we call the move, turns each dipole into a neutral charge.
* `Strip`: bounds on the correlation when the ends of the dipoles are complex.
* `Lengths` and `Thinning`: finitely many lengths of dipoles, the shells, are enough.
* `Sea` and `Wake`: for each shell, we solve the sea in the field of one dipole.
* `Boson`: the terms that need no grid.
* `Quadrature`: the integral of the remainder is nearly a sum over the nodes of a grid.
* `Synthesis` and `LeadingOrder`: a few overlaps give the remainder at each node, to first
  approximation.
* `Modes` and `HigherOrder`: the higher orders, where the dipoles are close.

The numerics of `LeadingOrder` have the prefix `light_`, and those of `HigherOrder` have `node_`.
`Units.lean` states the exact energy, and `Main.lean` adds up the parts.
-/

open Finset Jellium.Math Jellium.Kick Jellium.Growth Jellium.Dipoles
open scoped ComplexConjugate

noncomputable section

namespace Jellium.Sharp

/-- A smooth and rapidly decreasing function of the distance. -/
structure IsPhase (f : Space → ℝ) : Prop where
  schwartz : IsSchwartz (f ·)
  radial (x y : Space) : ‖x‖ = ‖y‖ → f x = f y

/-- The symmetries of a two-body density matrix in a uniform and isotropic state. -/
structure IsSymmetric (Γ : Dipole → Dipole → ℂ) : Prop where
  comm (A B : Dipole) : Γ A B = Γ B A
  motion (g : RigidMotion) (A B : Dipole) : Γ (g A.1, g A.2) (g B.1, g B.2) = Γ A B
  swap (A B : Dipole) : Γ A.swap B.swap = conj (Γ A B)

/-- The amplitude `K = tr Z[u]ᵀ Z[v]` for one kick to absorb a pair that the other has excited. -/
def sharedPair (u v : Space → ℂ) : ℂ := hsInner (amplitude 1 fun z => conj (u z)) (amplitude 1 v)

/-- The amplitude `N` for one or more pairs. By (4) it is `det (1 + Z[u]ᵀ Z[v]) - 1`. -/
def pairSeries (u v : Space → ℂ) : ℂ :=
  seaDet 1 (fun z => u z * v z) / (seaDet 1 u * seaDet 1 v) - 1

variable (J : ℕ → Space → ℝ) (f : (Space → ℂ) → (Space → ℂ) → ℂ) (A B : Dipole)

/-- The one-body density matrix, which is normalised to be 1 on its diagonal: `Γ(a)` in (2). -/
def coherence : ℂ := kickedGamma₁ (fun _ => 1) (bySpins J) true A / ν

/-- The normalised connected two-body density matrix `F`, summed over the second spin. -/
def correlation : ℂ := (∑ τ, kickedConnected (fun _ => 1) (bySpins J) true τ A B) / ν ^ 2

/-- The dipole leaves a good part of each orbital in its sea. So do all those that we solve. -/
def IsMild : Prop := ∀ s < 2, ‖excitation 1 (dipoleKick (J s) A)‖ ≤ 4 / 5

open Classical in
/-- The correlation of two mild dipoles that are linked only by an amplitude `f` in either sea. -/
def throughSeas : ℂ :=
  if IsMild J A ∧ IsMild J B then coherence J A * coherence J B *
    ∑ s ∈ range 2, ∑ t ∈ range 2, f (dipoleKick (J s) A) (dipoleKick (J t) B)
  else 0

/-- The part of the correlation in which the dipoles only share one pair. -/
def oneBoson : Dipole → Dipole → ℂ := throughSeas J sharedPair

/-- What we take off the grid. As a kernel it is below `oneBoson`, although it also contains the
exchange of two shared pairs, which would be costly to compute. -/
def longRange : Dipole → Dipole → ℂ :=
  throughSeas J fun u v => pairSeries u v * (1 - sharedPair u v)

/-- The rest `R`, which we sum on a grid. -/
def remainder : ℂ := correlation J A B - longRange J A B

end Jellium.Sharp

end

end Jellium.Upper.Sharp.Setting

section Jellium.Upper.Sharp.Integrals

/-!
# Some integrals over space

Ewald splits the Coulomb potential with a Gaussian in momentum space. Its long waves give the smooth
potential `erf (r / σ) / r`, and leave a `hardCore` of short range.

This file proves that split (`interaction_hardCore`), and defines the radial integral `overLengths`.
Recall that `hat` is the Fourier transform, and `kernelOf` is the same divided by `(2π)³`. `𝕊` is
the uniform probability on directions, and `gaussian b q = exp (-b q²)`.
-/

open MeasureTheory Real Set Filter Topology Jellium.Math Jellium.Kick Jellium.Dipoles
open scoped Shortcuts

namespace Jellium.Sharp

/-- The integral over space of a function of the length. -/
noncomputable def overLengths (f : ℝ → ℝ) : ℝ := ∫ d in Ioi 0, 4 * π * d ^ 2 * f d

/-- The integral `overLengths f` converges. -/
def HasLengths (f : ℝ → ℝ) : Prop := IntegrableOn (fun d => 4 * π * d ^ 2 * f d) (Ioi 0)

/-- The short-ranged part `erfc (s / σ) / s` of the Coulomb potential, at the distance `s`. -/
noncomputable def hardCore (σ s : ℝ) : ℝ := (1 - Numerics.erf (s / σ)) / s

variable {f f' : Space → ℝ} {g : Space → ℂ} {F F' : ℝ → ℝ} {σ b : ℝ}

theorem HasLengths.sub (h : HasLengths F) (h' : HasLengths F') :
    HasLengths (fun d => F d - F' d) ∧
    overLengths (fun d => F d - F' d) = overLengths F - overLengths F' := by
  simp only [HasLengths, overLengths, mul_sub]
  --> ⊢ IntegrableOn (fun d => 4 * π * d ^ 2 * F d - 4 * π * d ^ 2 * F' d) (Ioi 0) volume ∧ ∫ (d : ℝ) in Ioi 0, 4 * π * d ^ 2 * F d - 4 * π * d ^ 2 * F' d = (∫ (d : ℝ) in Ioi 0, 4 * π * d ^ 2 * F d) - ∫ (d : ℝ) in Ioi 0, 4 * π * d ^ 2 * F' d
  exact ⟨Integrable.sub h h', integral_sub h h'⟩

/-- Polar coordinates, if `F` is the mean of the real part of `g` over each sphere. -/
theorem overLengths_eq (hg : Integrable g) (h : ∀ r > 0, (∫ n, g (r • n) ∂𝕊).re = F r) :
    HasLengths F ∧ (∫ x, g x).re = overLengths F := by
  obtain ⟨hi, e⟩ := integral_polar hg
  --> hi : IntegrableOn (fun r => r ^ 2 • ∫ (n : Dir), g (r • ↑n) ∂𝕊) (Ioi 0) volume
  --> e : ∫ (x : Space), g x = (4 * π) • ∫ (r : ℝ) in Ioi 0, r ^ 2 • ∫ (n : Dir), g (r • ↑n) ∂𝕊
  have same : EqOn (fun r : ℝ => 4 * π * RCLike.re (r ^ 2 • ∫ n, g (r • n) ∂𝕊))
      (fun r => 4 * π * r ^ 2 * F r) (Ioi 0) := fun r hr => by
    --> r : ℝ;  hr : r ∈ Ioi 0
    --> ⊢ (fun r => 4 * π * RCLike.re (r ^ 2 • ∫ (n : Dir), g (r • ↑n) ∂𝕊)) r = (fun r => 4 * π * r ^ 2 * F r) r
    simp only [RCLike.re_to_complex, Complex.smul_re, h r hr, smul_eq_mul, mul_assoc]
  refine ⟨IntegrableOn.congr_fun (hi.re.const_mul _) same measurableSet_Ioi, ?_⟩
  --> ⊢ (∫ (x : Space), g x).re = overLengths F
  rw [e, overLengths, ← setIntegral_congr_fun measurableSet_Ioi same, integral_const_mul,
    integral_re hi, Complex.smul_re]
  --> ⊢ (4 * π) • (∫ (r : ℝ) in Ioi 0, r ^ 2 • ∫ (n : Dir), g (r • ↑n) ∂𝕊).re = 4 * π * RCLike.re (∫ (x : ℝ) in Ioi 0, x ^ 2 • ∫ (n : Dir), g (x • ↑n) ∂𝕊)
  rfl

/-- The pole of the Coulomb potential in momentum space is integrable. -/
theorem integrable_coulombHat_mul (hf : Integrable f) (hb : ∀ q, |f q| ≤ b) :
    Integrable fun q => coulombHat q * f q := by
  refine (((integrable_coulombHat_parts one_pos).1.mul_const b).fun_add
    (hf.abs.const_mul (4 * π))).mono'
    (measurable_coulombHat.aestronglyMeasurable.fun_mul hf.1) (.of_forall fun q => ?_)
  --> q : Space  ⊢ ‖coulombHat q * f q‖ ≤ (if ‖q‖ ≤ 1 then coulombHat q else 0) * b + 4 * π * |f q|
  have := coulombHat_nonneg q
  --> this : 0 ≤ coulombHat q
  rw [norm_mul, norm_of_nonneg this, norm_eq_abs]
  --> ⊢ coulombHat q * |f q| ≤ (if ‖q‖ ≤ 1 then coulombHat q else 0) * b + 4 * π * |f q|
  split_ifs with h
  --> h : ‖q‖ ≤ 1  ⊢ coulombHat q * |f q| ≤ coulombHat q * b + 4 * π * |f q|
  · exact le_add_of_le_of_nonneg (by grw [hb]) (by positivity)
  --> h : ¬‖q‖ ≤ 1  ⊢ coulombHat q * |f q| ≤ 0 * b + 4 * π * |f q|
  · grw [zero_mul, zero_add, coulombHat, ← (not_le.1 h).le, one_pow, div_one]

@[fun_prop]
theorem continuous_erf : Continuous Numerics.erf :=
  continuous_iff_continuousAt.2 fun x => (hasDerivAt_erf x).continuousAt

theorem integrable_coulombHat_gaussian (hb : 0 < b) :
    Integrable fun q => coulombHat q * gaussian b q :=
  integrable_coulombHat_mul (integrable_gaussian hb) fun q =>
    (abs_of_pos (gaussian_pos b q)).trans_le (gaussian_le_one hb.le q)

/-- The potential of a Gaussian charge. -/
theorem kernelOf_coulombHat_gaussian (hσ : 0 < σ) {r : Space} (hr : r ≠ 0) :
    kernelOf (fun q => (coulombHat q * gaussian (σ ^ 2 / 4) q : ℝ)) r =
      (Numerics.erf (‖r‖ / σ) / ‖r‖ : ℝ) := by
  -- Both sides are mixtures of all the Gaussians that are wider than `σ`.
  have mix {φ φ' : ℝ → ℝ} (h : ∀ t > 0, HasDerivAt φ (-φ' t) t) (h₀ : ∀ t > 0, 0 ≤ φ' t)
      (lim : Tendsto φ atTop (𝓝 0)) : IntegrableOn φ' (Ioi σ) ∧ ∫ t in Ioi σ, φ' t = φ σ := by
    have hd (t) (ht : t ∈ Ici σ) := neg_neg (φ' t) ▸ (h t (hσ.trans_le ht)).fun_neg
    --> hd : ∀ t ∈ Ici σ, HasDerivAt (fun i => -φ i) (φ' t) t
    have hp (t) (ht : t ∈ Ioi σ) := h₀ t (hσ.trans ht)
    --> hp : ∀ t ∈ Ioi σ, 0 ≤ φ' t
    exact ⟨integrableOn_Ioi_deriv_of_nonneg' hd hp lim.neg,
      (integral_Ioi_of_hasDerivAt_of_nonneg' hd hp lim.neg).trans (by ring)⟩
  let K (q : Space) (t : ℝ) := 2 * π * |t| * gaussian (t ^ 2 / 4) q
  have K₀ (q t) : 0 ≤ K q t := mul_nonneg (by positivity) (gaussian_pos _ _).le
  have waves : ∀ᵐ q, IntegrableOn (K q) (Ioi σ) ∧
      ∫ t in Ioi σ, K q t = coulombHat q * gaussian (σ ^ 2 / 4) q :=
    (volume.ae_ne 0).mono fun q hq =>
      mix (φ := fun t => coulombHat q * gaussian (t ^ 2 / 4) q) (fun t ht =>
          ((((hasDerivAt_pow 2 t).div_const 4).fun_neg.mul_const _).exp.const_mul _).congr_deriv
            (by simp only [K, coulombHat, gaussian, abs_of_pos ht]; field)) (fun t _ => K₀ q t)
        (mul_zero (coulombHat q) ▸ (tendsto_exp_atBot.comp ((tendsto_neg_atTop_atBot.comp
          ((tendsto_pow_atTop two_ne_zero).atTop_div_const four_pos)).atBot_mul_const
          (by positivity))).const_mul _)
  have space := (mix (φ := fun t => Numerics.erf (‖r‖ / t) / ‖r‖)
    (φ' := fun t => 2 / √π * exp (-(‖r‖ / t) ^ 2) / t ^ 2)
    (fun t ht => (((hasDerivAt_erf _).comp t
      ((hasDerivAt_const t ‖r‖).fun_div (hasDerivAt_id' t) ht.ne')).div_const _).congr_deriv
      (by field))
    (fun _ _ => by positivity) (by
      --> ⊢ Tendsto (fun t => Numerics.erf (‖r‖ / t) / ‖r‖) atTop (𝓝 0)
      simpa [Numerics.erf] using
        ((continuous_erf.tendsto 0).comp (tendsto_id.const_div_atTop ‖r‖)).div_const ‖r‖)).2
  -- So we may transform one Gaussian at a time.
  --> space : ∫ (t : ℝ) in Ioi σ, 2 / √π * rexp (-(‖r‖ / t) ^ 2) / t ^ 2 = Numerics.erf (‖r‖ / σ) / ‖r‖
  have hK : Integrable K.uncurry (volume.prod (volume.restrict (Ioi σ))) :=
    (integrable_prod_iff (Continuous.aestronglyMeasurable (by fun_prop))).2
      ⟨waves.mono fun _ h => h.1,
        (integrable_coulombHat_gaussian (b := σ ^ 2 / 4) (by positivity)).congr
          (waves.mono fun q h => by simp only [Function.uncurry, norm_of_nonneg (K₀ _ _), h.2])⟩
  rw [kernelOf, hat, ← integral_congr_ae (f := fun q => ∫ t in Ioi σ, fourierWave r q * K q t)
      (waves.mono fun q h => by simp only [integral_const_mul, integral_complex_ofReal, h.2]),
    integral_integral_swap (by exact integrable_fourierWave_mul hK.ofReal), ← space,
    ← integral_complex_ofReal, ← integral_const_mul]
  --> ⊢ ∫ (a : ℝ) in Ioi σ, ↑((2 * π) ^ 3)⁻¹ * ∫ (x : Space), fourierWave r x * ↑(K x a) = ∫ (x : ℝ) in Ioi σ, ↑(2 / √π * rexp (-(‖r‖ / x) ^ 2) / x ^ 2)
  refine setIntegral_congr_fun measurableSet_Ioi fun t ht => ?_
  --> t : ℝ;  ht : t ∈ Ioi σ
  --> ⊢ ↑((2 * π) ^ 3)⁻¹ * ∫ (x : Space), fourierWave r x * ↑(K x t) = ↑(2 / √π * rexp (-(‖r‖ / t) ^ 2) / t ^ 2)
  have ht : 0 < t := hσ.trans ht
  simp only [K, Complex.ofReal_mul (_ * |t|)]
  --> ⊢ ↑((2 * π) ^ 3)⁻¹ * ∫ (x : Space), fourierWave r x * (↑(2 * π * |t|) * ↑(gaussian (t ^ 2 / 4) x)) = …
  rw [← hat, hat_const_mul, hat_gaussian (by positivity), gaussianMass, gaussian, abs_of_pos ht,
    show -(4 * (t ^ 2 / 4))⁻¹ * ‖r‖ ^ 2 = -(‖r‖ / t) ^ 2 by field,
    show t ^ 2 / 4 = (t / 2) ^ 2 by ring, sqrt_div pi_pos.le, sqrt_sq (by positivity)]
  --> ⊢ ↑((2 * π) ^ 3)⁻¹ * (↑(2 * π * t) * (↑((√π / (t / 2)) ^ 3) * ↑(rexp (-(‖r‖ / t) ^ 2)))) = …
  simp only [← Complex.ofReal_mul, Complex.ofReal_inj]
  --> ⊢ ((2 * π) ^ 3)⁻¹ * (2 * π * t * ((√π / (t / 2)) ^ 3 * rexp (-(‖r‖ / t) ^ 2))) = 2 / √π * rexp (-(‖r‖ / t) ^ 2) / t ^ 2
  obtain ⟨p, hp, e⟩ : ∃ p > 0, π = p ^ 2 := ⟨_, sqrt_pos.2 pi_pos, (sq_sqrt pi_pos.le).symm⟩
  rw [e, sqrt_sq hp.le]
  --> ⊢ ((2 * p ^ 2) ^ 3)⁻¹ * (2 * p ^ 2 * t * ((p / (t / 2)) ^ 3 * rexp (-(‖r‖ / t) ^ 2))) = 2 / p * rexp (-(‖r‖ / t) ^ 2) / t ^ 2
  field

/-- If the transform of a potential is integrable, we may integrate in space instead. -/
theorem interaction_eq_integral {c : Space → ℂ} (hc : Integrable fun q => coulombHat q * c q)
    (hg : Integrable g) :
    interaction c g = ∫ r, kernelOf (fun q => coulombHat q * c q) r * g r := by
  simp only [interaction, kernelOf, mul_assoc _ (hat _ _), integral_const_mul,
    integral_hat_mul hc hg]

/-- The short waves of a unit charge give the hard core. -/
theorem interaction_hardCore (hσ : 0 < σ) (hg : Integrable g) (hb : ∀ r, ‖g r‖ ≤ b) :
    Integrable (fun r => hardCore σ ‖r‖ * g r) ∧
    interaction (1 - gaussian (σ ^ 2 / 4) ·) g = ∫ r, hardCore σ ‖r‖ * g r := by
  obtain ⟨i₁, i₂, whole⟩ := integral_coulombHat_mul_hat hg hb
  --> i₁ : Integrable (fun r => g r / ↑‖r‖) volume
  --> i₂ : Integrable (fun q => ↑(coulombHat q) * hat g q) volume
  --> whole : ∫ (q : Space), ↑(coulombHat q) * hat g q = ↑((2 * π) ^ 3) * ∫ (r : Space), g r / ↑‖r‖
  have hc : Integrable fun q => (coulombHat q * gaussian (σ ^ 2 / 4) q : ℂ) := by
    simpa using (integrable_coulombHat_gaussian (b := σ ^ 2 / 4) (by positivity)).ofReal (𝕜 := ℂ)
  have bdd {φ : Space → ℂ} (h : Integrable φ) : IsBdd (hat φ) :=
    ⟨(continuous_hat h).measurable, _, norm_hat_le φ⟩
  have i₃ : Integrable fun r =>
      kernelOf (fun q => coulombHat q * gaussian (σ ^ 2 / 4) q) r * g r := by
    simpa only [mul_comm (g _), kernelOf] using ((IsBdd.const _).mul (bdd hc)).integrable_mul hg
  have split : (fun r =>
        g r / ‖r‖ - kernelOf (fun q => coulombHat q * gaussian (σ ^ 2 / 4) q) r * g r) =ᵐ[volume]
      fun r => hardCore σ ‖r‖ * g r := (volume.ae_ne 0).mono fun r hr => by
    --> r : Space;  hr : r ≠ 0
    --> ⊢ (fun r => g r / ↑‖r‖ - kernelOf (fun q => ↑(coulombHat q) * ↑(gaussian (σ ^ 2 / 4) q)) r * g r) r = (fun r => ↑(hardCore σ ‖r‖) * g r) r
    simp only [← Complex.ofReal_mul, kernelOf_coulombHat_gaussian hσ hr, hardCore]
    --> ⊢ g r / ↑‖r‖ - ↑(Numerics.erf (‖r‖ / σ) / ‖r‖) * g r = ↑((1 - Numerics.erf (‖r‖ / σ)) / ‖r‖) * g r
    push_cast; /-> ⊢ g r / ↑‖r‖ - ↑(Numerics.erf (‖r‖ / σ)) / ↑‖r‖ * g r = (1 - ↑(Numerics.erf (‖r‖ / σ))) / ↑‖r‖ * g r -/ ring
  refine ⟨(i₁.sub' i₃).congr split, ?_⟩
  --> ⊢ interaction (fun x => 1 - ↑(gaussian (σ ^ 2 / 4) x)) g = ∫ (r : Space), ↑(hardCore σ ‖r‖) * g r
  rw [← integral_congr_ae split, integral_sub i₁ i₃, ← interaction_eq_integral hc hg]
  --> ⊢ … = (∫ (a : Space), g a / ↑‖a‖) - interaction (fun q => ↑(gaussian (σ ^ 2 / 4) q)) g
  simp only [interaction, mul_sub, sub_mul, mul_one, integral_sub i₂ ((bdd hg).integrable_mul hc)]
  --> ⊢ (↑((2 * π) ^ 3)⁻¹ * ∫ (a : Space), ↑(coulombHat a) * hat g a) - ↑((2 * π) ^ 3)⁻¹ * ∫ (a : Space), ↑(coulombHat a) * ↑(gaussian (σ ^ 2 / 4) a) * hat g a = (∫ (a : Space), g a / ↑‖a‖) - ↑((2 * π) ^ 3)⁻¹ * ∫ (a : Space), ↑(coulombHat a) * ↑(gaussian (σ ^ 2 / 4) a) * hat g a
  rw [whole, Complex.ofReal_inv, inv_mul_cancel_left₀ (by simp)]

end Jellium.Sharp

end Jellium.Upper.Sharp.Integrals

section Jellium.Upper.Sharp.Charge.Basic

/-!
# The charge of a dipole

In space, the move `W = exp (i θ)` is the convolution with `δ + w`. It brings both ends of a dipole
to one point, and so turns the dipole into a neutral charge. This consists of two `tips`, where only
one end has moved, and a smooth `cloud`. We describe all three by their Fourier transforms.

Here a dipole is the vector `x` from its end in the bra to its end in the ket, and `q` is a wave
vector. In space its charge is `W(z - x / 2) conj W(z + x / 2)`.

The rest of this folder has three tasks.

* `Parts` and `Envelope` bound the charge, for long dipoles and at complex wave vectors.
* `Spheres`, `Move` and `Tables` enclose its partial waves.
* `Ewald` and `Soft` take the singularity out of the energy of two charges, and write the rest as a
  finite sum of waves.
-/

open MeasureTheory Real Jellium.Math Jellium.Kick Jellium.Dipoles
open Complex (I)
open scoped ComplexConjugate

noncomputable section

namespace Jellium.Sharp

/-- The phase of the move, as an entire function of the squared momentum. -/
structure Move where
  θ : ℂ → ℂ
  entire : Differentiable ℂ θ
  real (t : ℂ) : θ (conj t) = conj (θ t)
  schwartz : IsSchwartz fun k => θ (‖k‖ ^ 2 : ℝ)

namespace Move

variable (W : Move)

/-- `W - 1`, by the squared momentum. -/
def symbolSubOne (t : ℂ) : ℂ := .exp (W.θ t * I) - 1

/-- The symbol `W`. -/
def symbol (k : Space) : ℂ := .exp (W.θ (‖k‖ ^ 2 : ℝ) * I)

/-- The smooth part `w` of the kernel of `W` in space. -/
def kernel : Space → ℂ := kernelOf (W.symbol · - 1)

/-- The charge of the dipole `x`. -/
def charge : Charge := fun x q => kernelOf (pairSymbol W.symbol q · - 1) x

/-- The point charges of the dipole `x`: `conj w(x)` at its end in the ket, and `w(x)` at its end in
the bra. -/
def tips : Charge := fun x q =>
  conj (W.kernel x) * fourierWave q ((2⁻¹ : ℝ) • x) + W.kernel x * fourierWave q (-((2⁻¹ : ℝ) • x))

/-- The smooth part of the charge of the dipole `x`, in which both ends have moved. -/
def cloud : Charge := fun x q => kernelOf (pairSymbol (W.symbol · - 1) q) x

/-- The charge of a dipole of length `d`, by its axis. -/
def ofLength (d : ℝ) : Charge := fun n => W.charge (d • n)

/-- The Coulomb energy of two dipoles with the lengths `d` and `d'`, times their correlation `Γ`,
integrated over their distance and averaged over their axes. -/
def pairEnergy (Γ : Dipole → Dipole → ℂ) (d d' : ℝ) : ℝ :=
  (coupling (W.ofLength d) (W.ofLength d') (onShells Γ d d')).re

/-- The analogue of `pairEnergy` if the second electron hasn't moved, so that it is a unit point
charge. -/
def pointEnergy (Γ : Dipole → Dipole → ℂ) (d : ℝ) : ℝ :=
  (coupling (W.ofLength d) (fun _ _ => 1) (onShells Γ d 0)).re

/-- What the move adds to the Coulomb energy: the integral in (3), without the exchange term. -/
def movedEnergy (Γ : Dipole → Dipole → ℂ) : ℝ :=
  2 * overLengths (W.pointEnergy Γ) + overLengths fun d => overLengths (W.pairEnergy Γ d)

/-- The product of two charges, less the short waves of the product of their tips. -/
def softProduct (σ : ℝ) (x x' q : Space) : ℂ :=
  W.charge x q * W.charge x' (-q) - (1 - gaussian (σ ^ 2 / 4) q) * (W.tips x q * W.tips x' (-q))

/-- The Coulomb energy of the dipoles `x` and `x'`, a vector `r` apart, if two tips at the distance
`s` repel only like `erf (s / σ) / s`. -/
def softEnergy (σ : ℝ) (x x' : Space) : Space → ℂ :=
  kernelOf fun q => coulombHat q * W.softProduct σ x x' q

end Move

end Jellium.Sharp

end

end Jellium.Upper.Sharp.Charge.Basic

section Jellium.Upper.Sharp.Charge.Parts

/-!
# The tips and the cloud

The cloud of a dipole is the product of the kernels about its two ends. So it is small if the dipole
is long. Its transform is a convolution of two symbols, and so is small at high wave numbers.

This file has the qualitative facts: the charge is the sum of these parts (`charge_eq`), integrable
in the dipole (`isConfined_charge`), isotropic, and neutral (`charge_zero`), and its transform is
real.
-/

open MeasureTheory Real Metric Jellium.Math Jellium.Kick Jellium.Dipoles
open Complex (I)
open scoped Shortcuts ComplexConjugate

namespace Jellium.Sharp

/-- `f x y` is below a bounded and integrable function of `x` alone. -/
def IsConfined {Y : Type} (f : Space → Y → ℂ) : Prop :=
  ∃ (b : Space → ℝ) (C : ℝ), Integrable b ∧ (∀ x, |b x| ≤ C) ∧ ∀ x y, ‖f x y‖ ≤ b x

namespace IsConfined

variable {Y Z : Type} {f g : Space → Y → ℂ} {φ : Space → ℂ} {c : ℝ}

theorem of_schwartz (h : IsSchwartz φ) : IsConfined fun x (_ : Y) => φ x :=
  h.bounded.elim fun C hC => ⟨_, C, h.integrable.norm, by simpa, fun _ _ => le_rfl⟩

/-- A convolution of two rapidly decreasing functions is bounded and integrable. -/
theorem of_convolve (h : IsSchwartz φ) (le : ∀ x y, ‖f x y‖ ≤ ∫ z, ‖φ z‖ * ‖φ (z - x)‖) :
    IsConfined f :=
  h.bounded.elim fun C hC => ⟨_, _, (integral_convolve h.integrable.norm h.integrable.norm).1,
    fun _ => norm_integral_le_of_norm_le (h.integrable.norm.mul_const C) (.of_forall fun _ =>
      norm_mul_le_of_le (norm_norm _).le ((norm_norm _).trans_le (hC _))), le⟩

theorem add : IsConfined f → IsConfined g → IsConfined fun x y => f x y + g x y :=
  fun ⟨_, _, hi, hC, h⟩ ⟨_, _, hi', hC', h'⟩ =>
    ⟨_, _, hi.fun_add hi', fun x => (abs_add_le _ _).trans (add_le_add (hC x) (hC' x)),
      fun x y => norm_add_le_of_le (h x y) (h' x y)⟩

theorem mul : IsConfined f → (∀ x y, ‖g x y‖ ≤ c) → IsConfined fun x y => f x y * g x y :=
  fun ⟨_, C, hi, hC, h⟩ hg => ⟨_, C * |c|, hi.mul_const c, fun x => by grw [abs_mul, hC],
    fun x y => norm_mul_le_of_le (h x y) (hg x y)⟩

theorem comp (T : Space → Z → Y) : IsConfined f → IsConfined fun x z => f x (T x z) :=
  fun ⟨b, C, hi, hC, h⟩ => ⟨b, C, hi, hC, fun _ _ => h _ _⟩

theorem comp_neg : IsConfined f → IsConfined fun x => f (-x) :=
  fun ⟨_, C, hi, hC, h⟩ => ⟨_, C, hi.comp_neg, fun _ => hC _, fun _ => h _⟩

theorem bounded : IsConfined f → ∃ C, ∀ x y, ‖f x y‖ ≤ C :=
  fun ⟨_, C, _, hC, h⟩ => ⟨C, fun x y => (h x y).trans (le_of_abs_le (hC x))⟩

end IsConfined

namespace Move

variable (W : Move) (U : Space ≃ₗᵢ[ℝ] Space) (x q : Space)

theorem ofReal_re_θ (t : ℝ) : (W.θ t).re = W.θ t :=
  Complex.conj_eq_iff_re.1 (by rw [← W.real, Complex.conj_ofReal])

theorem symbol_congr {k k' : Space} (h : ‖k‖ = ‖k'‖) : W.symbol k = W.symbol k' := by
  rw [symbol, symbol, h]

/-- `exp (i θ)` is an admissible multiplier. -/
theorem isSymbol : IsSymbol W.symbol where
  schwartz := by
    --> ⊢ IsSchwartz fun x => W.symbol x - 1
    simpa [symbol] using isSchwartz_entire (g := fun z => .exp (z * I)) W.schwartz (by fun_prop)
  even k := W.symbol_congr (norm_neg k)
  norm_eq k := by rw [symbol, ← ofReal_re_θ, Complex.norm_exp_ofReal_mul_I]

theorem isSchwartz_kernel : IsSchwartz W.kernel := isSchwartz_kernelOf W.isSymbol.schwartz

@[fun_prop]
theorem continuous_kernel : Continuous W.kernel := W.isSchwartz_kernel.continuous

theorem kernel_congr {x y : Space} (h : ‖x‖ = ‖y‖) : W.kernel x = W.kernel y := by
  obtain ⟨U, rfl, -⟩ := exists_isometry_pair (y := 0) (y' := 0) h rfl (by simp)
  --> U : Space ≃ₗᵢ[ℝ] Space;  h : ‖x‖ = ‖U x‖  ⊢ W.kernel x = W.kernel (U x)
  simp only [kernel, kernelOf, ← hat_comp_isometry, Function.comp_def,
    W.symbol_congr (U.norm_map _)]

theorem kernel_neg : W.kernel (-x) = W.kernel x := W.kernel_congr (norm_neg x)

theorem kernel_smul (d : ℝ) (n : Dir) : W.kernel (d • n) = W.kernel (d • Dir.up) :=
  W.kernel_congr (by rw [Dir.norm_smul, Dir.norm_smul])

/-- Shifting the symbol, or its conjugate, multiplies the kernel by a plane wave. -/
theorem kernelOf_shift :
    kernelOf (fun k => W.symbol (k + q) - 1) x = fourierWave q (-x) * W.kernel x ∧
    kernelOf (fun k => conj (W.symbol (k + q) - 1)) x = fourierWave q (-x) * conj (W.kernel x) := by
  have e : fourierWave x (-q) = fourierWave q (-x) := by rw [fourierWave_comm, fourierWave_neg]
  constructor
  --> ⊢ kernelOf (fun k => W.symbol (k + q) - 1) x = fourierWave q (-x) * W.kernel x
  · rw [kernelOf, hat_comp_add (W.symbol · - 1), e, mul_left_comm]; /-> ⊢ fourierWave q (-x) * (↑((2 * π) ^ 3)⁻¹ * hat (fun x => W.symbol x - 1) x) = fourierWave q (-x) * W.kernel x -/ rfl
  --> ⊢ kernelOf (fun k => (starRingEnd ℂ) (W.symbol (k + q) - 1)) x = fourierWave q (-x) * (starRingEnd ℂ) (W.kernel x)
  · rw [← W.kernel_neg, kernelOf, hat_comp_add fun k => conj (W.symbol k - 1), e, mul_left_comm,
      kernel, kernelOf, map_mul, conj_hat, neg_neg, Complex.conj_ofReal]

/-- The charge consists of the tips and the cloud. -/
theorem charge_eq : W.charge x q = W.tips x q + W.cloud x q := by
  have h₁ := W.isSymbol.schwartz.comp_add ((2⁻¹ : ℝ) • q)
  --> h₁ : IsSchwartz fun x => W.symbol (x + 2⁻¹ • q) - 1
  have h₂ := (W.isSymbol.schwartz.comp_add (-((2⁻¹ : ℝ) • q))).conjugate
  --> h₂ : IsSchwartz fun x => (starRingEnd ℂ) (W.symbol (x + -(2⁻¹ • q)) - 1)
  have e (a b : ℂ) : a * conj b - 1 = conj (b - 1) + (a - 1) + (a - 1) * conj (b - 1) := by
    rw [map_sub, map_one]; /-> ⊢ a * (starRingEnd ℂ) b - 1 = (starRingEnd ℂ) b - 1 + (a - 1) + (a - 1) * ((starRingEnd ℂ) b - 1) -/ ring
  unfold charge cloud pairSymbol
  --> ⊢ kernelOf (fun x => W.symbol (x + 2⁻¹ • q) * (starRingEnd ℂ) (W.symbol (x + -(2⁻¹ • q))) - 1) x = W.tips x q + kernelOf (fun k => (fun x => W.symbol x - 1) (k + 2⁻¹ • q) * (starRingEnd ℂ) ((fun x => W.symbol x - 1) (k + -(2⁻¹ • q)))) x
  simp only [e, kernelOf, hat_add (h₂.add h₁).integrable (h₁.mul h₂).integrable,
    hat_add h₂.integrable h₁.integrable, mul_add]
  --> ⊢ ↑((2 * π) ^ 3)⁻¹ * hat (fun x => (starRingEnd ℂ) (W.symbol (x + -(2⁻¹ • q)) - 1)) x + ↑((2 * π) ^ 3)⁻¹ * hat (fun x => W.symbol (x + 2⁻¹ • q) - 1) x + ↑((2 * π) ^ 3)⁻¹ * hat (fun x => (W.symbol (x + 2⁻¹ • q) - 1) * (starRingEnd ℂ) (W.symbol (x + -(2⁻¹ • q)) - 1)) x = W.tips x q + ↑((2 * π) ^ 3)⁻¹ * hat (fun k => (W.symbol (k + 2⁻¹ • q) - 1) * (starRingEnd ℂ) (W.symbol (k + -(2⁻¹ • q)) - 1)) x
  rw [← kernelOf, ← kernelOf, (W.kernelOf_shift _ _).1, (W.kernelOf_shift _ _).2]
  --> ⊢ fourierWave (-(2⁻¹ • q)) (-x) * (starRingEnd ℂ) (W.kernel x) + fourierWave (2⁻¹ • q) (-x) * W.kernel x + … = …
  simp only [tips, fourierWave_neg, fourierWave_smul, neg_neg, smul_neg, mul_comm]

/-- In space, the cloud is the product of the kernels about the two ends. -/
theorem cloud_eq :
    W.cloud x q =
      ∫ z, fourierWave q (z - (2⁻¹ : ℝ) • x) * (conj (W.kernel z) * W.kernel (z - x)) := by
  have symbol (k) : hat (fun z => fourierWave ((2⁻¹ : ℝ) • q) z * W.kernel z) k =
      W.symbol (k + (2⁻¹ : ℝ) • q) - 1 := by
    rw [← W.isSymbol.even, ← hat_kernelOf W.isSymbol.schwartz]
    --> ⊢ hat (fun z => fourierWave (2⁻¹ • q) z * W.kernel z) k = hat (kernelOf fun x => W.symbol x - 1) (k + 2⁻¹ • q)
    simp only [hat, fourierWave_comm (k + _), fourierWave_add, fourierWave_comm k,
      fourierWave_comm (_ • q), mul_assoc]
    --> ⊢ ∫ (x : Space), fourierWave x k * (fourierWave x (2⁻¹ • q) * W.kernel x) = ∫ (x : Space), fourierWave x k * (fourierWave x (2⁻¹ • q) * kernelOf (fun x => W.symbol x - 1) x)
    rfl
  have key := integral_hat_sub_mul
    (W.isSymbol.schwartz.comp_add (-((2⁻¹ : ℝ) • q))).conjugate.integrable
    (integrable_fourierWave_mul (k := fun _ => (2⁻¹ : ℝ) • q)
      (x := id) W.isSchwartz_kernel.integrable) (-x)
  --> key : ∫ (x_1 : Space), hat (fun x => (starRingEnd ℂ) (W.symbol (x + -(2⁻¹ • q)) - 1)) (x_1 - -x) * (fourierWave (2⁻¹ • q) (id x_1) * W.kernel x_1) = hat (fun k => (starRingEnd ℂ) (W.symbol (k + -(2⁻¹ • q)) - 1) * hat (fun p => fourierWave (2⁻¹ • q) (id p) * W.kernel p) k) (- -x)
  simp only [id, symbol, neg_neg, mul_comm (conj _)] at key
  --> key : ∫ (x_1 : Space), … * (fourierWave (2⁻¹ • q) x_1 * W.kernel x_1) = hat (fun k => (W.symbol (k + 2⁻¹ • q) - 1) * …) x
  refine (congrArg (_ * ·) key.symm).trans ?_
  --> ⊢ ↑((2 * π) ^ 3)⁻¹ * ∫ (x_1 : Space), hat (fun x => (starRingEnd ℂ) (W.symbol (x + -(2⁻¹ • q)) - 1)) (x_1 - -x) * (fourierWave (2⁻¹ • q) x_1 * W.kernel x_1) = …
  rw [← integral_const_mul, ← integral_sub_right_eq_self _ x]
  --> ⊢ ∫ (x_1 : Space), ↑((2 * π) ^ 3)⁻¹ * (hat … (x_1 - x - -x) * (fourierWave (2⁻¹ • q) (x_1 - x) * W.kernel (x_1 - x))) ∂volume = …
  refine integral_congr_ae (.of_forall fun z => ?_)
  --> z : Space  ⊢ (fun x_1 => …) z = (fun z => …) z
  dsimp only
  --> ⊢ ↑((2 * π) ^ 3)⁻¹ * (hat … (z - x - -x) * (fourierWave (2⁻¹ • q) (z - x) * W.kernel (z - x))) = …
  rw [← mul_assoc, ← kernelOf, (W.kernelOf_shift _ _).2, mul_mul_mul_comm, fourierWave_neg,
    fourierWave_smul, fourierWave_smul, ← fourierWave_add, sub_neg_eq_add, sub_add_cancel]
  --> ⊢ fourierWave q (2⁻¹ • - -z + 2⁻¹ • (z - x)) * … = fourierWave q (z - 2⁻¹ • x) * ((starRingEnd ℂ) (W.kernel z) * W.kernel (z - x))
  congr 2; /-> ⊢ 2⁻¹ • - -z + 2⁻¹ • (z - x) = z - 2⁻¹ • x -/ module

@[fun_prop]
theorem continuous_tips : Continuous fun p : Space × Space => W.tips p.1 p.2 := by
  unfold tips; /-> ⊢ Continuous fun p => (starRingEnd ℂ) (W.kernel p.1) * fourierWave p.2 (2⁻¹ • p.1) + W.kernel p.1 * fourierWave p.2 (-(2⁻¹ • p.1)) -/ fun_prop

@[fun_prop]
theorem continuous_cloud : Continuous fun p : Space × Space => W.cloud p.1 p.2 := by
  obtain ⟨C, hC⟩ := W.isSchwartz_kernel.bounded
  --> C : ℝ;  hC : ∀ (x : Space), ‖W.kernel x‖ ≤ C
  simp only [cloud_eq]
  --> ⊢ Continuous fun p => ∫ (z : Space), fourierWave p.2 (z - 2⁻¹ • p.1) * ((starRingEnd ℂ) (W.kernel z) * W.kernel (z - p.1))
  exact continuous_of_dominated (fun _ => Continuous.aestronglyMeasurable (by fun_prop))
    (fun _ => .of_forall fun _ => norm_mul_le_of_le (norm_fourierWave _ _).le
      (norm_mul_le_of_le (Complex.norm_conj _).le (hC _)))
    ((W.isSchwartz_kernel.integrable.norm.mul_const C).const_mul 1) (.of_forall (by fun_prop))

@[fun_prop]
theorem continuous_charge : Continuous fun p : Space × Space => W.charge p.1 p.2 := by
  simp only [charge_eq]; /-> ⊢ Continuous fun p => W.tips p.1 p.2 + W.cloud p.1 p.2 -/ fun_prop

theorem isConfined_tips : IsConfined W.tips :=
  ((IsConfined.of_schwartz W.isSchwartz_kernel.conjugate).mul
    fun _ _ => (norm_fourierWave _ _).le).add
    ((IsConfined.of_schwartz W.isSchwartz_kernel).mul fun _ _ => (norm_fourierWave _ _).le)

/-- The charge is integrable in the length of the dipole. -/
theorem isConfined_charge : IsConfined W.charge := by
  rw [funext₂ W.charge_eq]
  --> ⊢ IsConfined fun a b => W.tips a b + W.cloud a b
  refine W.isConfined_tips.add (.of_convolve W.isSchwartz_kernel fun x q => ?_)
  --> x q : Space  ⊢ ‖W.cloud x q‖ ≤ ∫ (z : Space), ‖W.kernel z‖ * ‖W.kernel (z - x)‖
  rw [cloud_eq]
  --> ⊢ ‖∫ (z : Space), fourierWave q (z - 2⁻¹ • x) * ((starRingEnd ℂ) (W.kernel z) * W.kernel (z - x))‖ ≤ …
  exact (norm_integral_le_integral_norm _).trans_eq (by simp)

/-- The cloud is integrable in the wave vector. -/
theorem isConfined_cloud : IsConfined fun q x => W.cloud x q := by
  simp only [cloud, kernelOf, mul_comm _ (hat _ _)]
  --> ⊢ IsConfined fun q x => hat (pairSymbol (fun x => W.symbol x - 1) q) x * ↑((2 * π) ^ 3)⁻¹
  refine .mul (.of_convolve W.isSymbol.schwartz fun q x => (norm_hat_le _ _).trans_eq ?_)
    fun _ _ => le_rfl
  --> q x : Space
  --> ⊢ ∫ (x : Space), ‖pairSymbol (fun x => W.symbol x - 1) q x‖ = ∫ (z : Space), ‖W.symbol z - 1‖ * ‖W.symbol (z - q) - 1‖
  rw [← integral_sub_right_eq_self _ ((2⁻¹ : ℝ) • q)]
  --> ⊢ ∫ (x : Space), ‖pairSymbol (fun x => W.symbol x - 1) q (x - 2⁻¹ • q)‖ ∂volume = …
  simp only [pairSymbol, norm_mul, Complex.norm_conj, sub_add_cancel]
  --> ⊢ ∫ (x : Space), ‖W.symbol x - 1‖ * ‖W.symbol (x - 2⁻¹ • q + -(2⁻¹ • q)) - 1‖ ∂volume = …
  congr! 6; /-> ⊢ x✝ - 2⁻¹ • q + -(2⁻¹ • q) = x✝ - q -/ module

theorem bdd_ofLength (d : ℝ) : (W.ofLength d).Bdd :=
  ⟨Continuous.measurable (by unfold ofLength; /-> ⊢ Continuous fun p => W.charge (d • p.1) p.2 -/ fun_prop),
    W.isConfined_charge.bounded.imp fun _ h _ => h _ _⟩

/-! ### Symmetries -/

theorem tips_map : W.tips (U x) (U q) = W.tips x q := by
  simp only [tips, W.kernel_congr (U.norm_map _), ← U.map_smul, ← map_neg U, fourierWave,
    U.inner_map_map]

theorem cloud_map : W.cloud (U x) (U q) = W.cloud x q := by
  unfold cloud pairSymbol
  --> ⊢ kernelOf (fun k => (fun x => W.symbol x - 1) (k + 2⁻¹ • U q) * (starRingEnd ℂ) ((fun x => W.symbol x - 1) (k + -(2⁻¹ • U q)))) (U x) = kernelOf (fun k => (fun x => W.symbol x - 1) (k + 2⁻¹ • q) * (starRingEnd ℂ) ((fun x => W.symbol x - 1) (k + -(2⁻¹ • q)))) x
  simp only [kernelOf, ← hat_comp_isometry, Function.comp_def, ← U.map_smul, ← map_neg U,
    ← U.map_add, W.symbol_congr (U.norm_map _)]

/-- The charge is unchanged if we rotate or reflect both the dipole and the wave vector. -/
theorem charge_map : W.charge (U x) (U q) = W.charge x q := by
  simp only [charge_eq, tips_map, cloud_map]

/-- The charge is neutral, because the move is unitary. -/
theorem charge_zero : W.charge x 0 = 0 := by
  simp [charge, pairSymbol, Complex.mul_conj', W.isSymbol.norm_eq, kernelOf, hat]

theorem conj_tips : conj (W.tips x q) = W.tips x q := by
  simp only [tips, map_add, map_mul, conj_fourierWave, Complex.conj_conj, neg_neg, add_comm]

/-- Inversion conjugates the cloud, so its transform is real. -/
theorem conj_cloud : conj (W.cloud x q) = W.cloud x q := by
  refine .trans ?_ (W.cloud_map (.neg ℝ) x q)
  --> ⊢ (starRingEnd ℂ) (W.cloud x q) = W.cloud ((LinearIsometryEquiv.neg ℝ) x) ((LinearIsometryEquiv.neg ℝ) q)
  unfold cloud pairSymbol
  --> ⊢ (starRingEnd ℂ) (kernelOf (fun k => (fun x => W.symbol x - 1) (k + 2⁻¹ • q) * (starRingEnd ℂ) ((fun x => W.symbol x - 1) (k + -(2⁻¹ • q)))) x) = kernelOf (fun k => (fun x => W.symbol x - 1) (k + 2⁻¹ • (LinearIsometryEquiv.neg ℝ) q) * (starRingEnd ℂ) ((fun x => W.symbol x - 1) (k + -(2⁻¹ • (LinearIsometryEquiv.neg ℝ) q)))) ((LinearIsometryEquiv.neg ℝ) x)
  simp only [kernelOf, map_mul, Complex.conj_ofReal, conj_hat, Complex.conj_conj,
    LinearIsometryEquiv.coe_neg, smul_neg, neg_neg, mul_comm (conj _)]

theorem conj_charge : conj (W.charge x q) = W.charge x q := by
  rw [charge_eq, map_add, conj_tips, conj_cloud]

end Move

end Jellium.Sharp

end Jellium.Upper.Sharp.Charge.Parts

section Jellium.Upper.Dipoles.Pairing

/-!
# The bilinear pairing, and rigid motions of orbitals

The projection on the sea is real, and kicks are multiplications. So all the operators `T[u]` are
symmetric for the bilinear `pairing`, although they aren't Hermitian. Rigid motions preserve the
pairing and the sea, so what we learn about a dipole in standard position holds wherever it is.

The pairing is `∫ v w`, with no conjugation, and the paper writes it as `vᵀ w`. Here `transport g`
is the action of a rigid motion.

## Main statements

* `pairing_toeplitz`: `T[u]` is symmetric.
* `pairing_transport_eq_overlap`: the pairing of two moved orbitals is an `overlap`, which the
  numerics can compute.
-/

open MeasureTheory Jellium.Kick Jellium.Math
open scoped Shortcuts ComplexConjugate ComplexInnerProductSpace

namespace Jellium.Dipoles

variable {u f f' : Space → ℂ} (v w z : Orbital)

/-- The complex conjugate of an orbital. -/
noncomputable def bar : Orbital := (Orbital.exists_toFun_eq v.memLp.star).choose

theorem toFun_bar : (bar v).toFun =ᵐ[volume] fun x => conj (v.toFun x) :=
  (Orbital.exists_toFun_eq v.memLp.star).choose_spec

theorem bar_bar : bar (bar v) = v :=
  Orbital.ext (by filter_upwards [toFun_bar v, toFun_bar (bar v)] with x p q; /-> x : Space;  p : (bar v).toFun x = (starRingEnd ℂ) (v.toFun x);  q : (bar (bar v)).toFun x = (starRingEnd ℂ) ((bar v).toFun x)  ⊢ (bar (bar v)).toFun x = v.toFun x -/ simp [p, q])

theorem norm_bar : ‖bar v‖ = ‖v‖ := by
  rw [← sq_eq_sq₀ (norm_nonneg _) (norm_nonneg _), Orbital.norm_sq_eq, Orbital.norm_sq_eq]
  --> ⊢ ∫ (t : Space), ‖(bar v).toFun t‖ ^ 2 = ∫ (t : Space), ‖v.toFun t‖ ^ 2
  exact integral_congr_ae ((toFun_bar v).mono fun x p => by simp [p])

theorem bar_fermiVec (y : Space) : bar (fermiVec 1 y) = fermiVec 1 y :=
  Orbital.ext
    (by filter_upwards [toFun_bar (fermiVec 1 y), toFun_fermiVec 1 y] with x p q; /-> x : Space;  p : (bar (fermiVec 1 y)).toFun x = (starRingEnd ℂ) ((fermiVec 1 y).toFun x);  q : (fermiVec 1 y).toFun x = ↑(fermiKernel 1 (x - y))  ⊢ (bar (fermiVec 1 y)).toFun x = (fermiVec 1 y).toFun x -/ simp [p, q])

theorem pairing_eq_integral {v w : Orbital} (hv : v.toFun =ᵐ[volume] f)
    (hw : w.toFun =ᵐ[volume] f') : pairing v w = ∫ x, f x * f' x :=
  integral_congr_ae (hv.mul hw)

theorem pairing_comm : pairing v w = pairing w v := by simp only [pairing, mul_comm]

theorem pairing_eq_inner : pairing v w = ⟪bar v, w⟫ := by
  rw [Orbital.inner_eq, pairing_comm]
  --> ⊢ pairing w v = ∫ (x : Space), w.toFun x * (starRingEnd ℂ) ((bar v).toFun x)
  exact integral_congr_ae ((toFun_bar v).mono fun x p => by simp [p])

theorem norm_pairing_le {v w : Orbital} {a b : ℝ} (hv : ‖v‖ ≤ a) (hw : ‖w‖ ≤ b) :
    ‖pairing v w‖ ≤ a * b := by
  have := (norm_nonneg _).trans hv
  --> this : 0 ≤ a
  grw [pairing_eq_inner, norm_inner_le_norm, norm_bar, hv, hw]

@[simp] theorem pairing_zero : pairing v 0 = 0 := by rw [pairing_eq_inner, inner_zero_right]

theorem pairing_add : pairing v (w + z) = pairing v w + pairing v z := by
  simp only [pairing_eq_inner, inner_add_right]

theorem pairing_sub : pairing v (w - z) = pairing v w - pairing v z := by
  simp only [pairing_eq_inner, inner_sub_right]

theorem pairing_smul (c : ℂ) : pairing v (c • w) = c * pairing v w := by
  simp only [pairing_eq_inner, inner_smul_right]

theorem pairing_sum {ι : Type*} (s : Finset ι) (w : ι → Orbital) :
    pairing v (∑ i ∈ s, w i) = ∑ i ∈ s, pairing v (w i) := by
  simp only [pairing_eq_inner, inner_sum]

theorem add_pairing : pairing (w + z) v = pairing w v + pairing z v := by
  simp only [pairing_comm _ v, pairing_add]

theorem sub_pairing : pairing (w - z) v = pairing w v - pairing z v := by
  simp only [pairing_comm _ v, pairing_sub]

theorem smul_pairing (c : ℂ) : pairing (c • w) v = c * pairing w v := by
  simp only [pairing_comm _ v, pairing_smul]

theorem sum_pairing {ι : Type*} (s : Finset ι) (w : ι → Orbital) :
    pairing (∑ i ∈ s, w i) v = ∑ i ∈ s, pairing (w i) v := by
  simp only [pairing_comm _ v, pairing_sum]

theorem pairing_fermiVec (y : Space) : pairing (fermiVec 1 y) v = ⟪fermiVec 1 y, v⟫ := by
  rw [pairing_eq_inner, bar_fermiVec]

theorem pairing_mulOp (hu : MemLp u ⊤) : pairing (mulOp u v) w = pairing v (mulOp u w) := by
  rw [pairing_eq_integral (toFun_mulOp hu v) .rfl, pairing_eq_integral .rfl (toFun_mulOp hu w)]
  --> ⊢ ∫ (x : Space), u x * v.toFun x * w.toFun x = ∫ (x : Space), v.toFun x * (u x * w.toFun x)
  simp only [mul_assoc, mul_left_comm]

/-- The sea is invariant under time reversal. -/
theorem bar_fermiProj : bar (fermiProj 1 v) = fermiProj 1 (bar v) := Orbital.ext (by
  --> ⊢ (bar ((fermiProj 1) v)).toFun =ᵐ[volume] ((fermiProj 1) (bar v)).toFun
  filter_upwards [toFun_bar (fermiProj 1 v), toFun_fermiProj 1 v, toFun_fermiProj 1 (bar v)]
    with x p q r
  --> x : Space;  p : (bar ((fermiProj 1) v)).toFun x = (starRingEnd ℂ) (((fermiProj 1) v).toFun x)
  --> q : ((fermiProj 1) v).toFun x = ⟪fermiVec 1 x, v⟫
  --> r : ((fermiProj 1) (bar v)).toFun x = ⟪fermiVec 1 x, bar v⟫
  --> ⊢ (bar ((fermiProj 1) v)).toFun x = ((fermiProj 1) (bar v)).toFun x
  rw [p, q, r, ← pairing_fermiVec v, pairing_comm, pairing_eq_inner, inner_conj_symm])

theorem pairing_fermiProj : pairing (fermiProj 1 v) w = pairing v (fermiProj 1 w) := by
  rw [pairing_eq_inner, pairing_eq_inner, bar_fermiProj, ← inner_star_apply, star_fermiProj]

theorem fermiProj_fermiProj : fermiProj 1 (fermiProj 1 v) = fermiProj 1 v :=
  congr($(fermiProj_mul_self 1) v)

theorem toeplitz_apply :
    toeplitz 1 u v = v - fermiProj 1 v + fermiProj 1 (mulOp u (fermiProj 1 v)) := rfl

theorem excitation_apply :
    excitation 1 u v = mulOp u (fermiProj 1 v) - fermiProj 1 (mulOp u (fermiProj 1 v)) := rfl

theorem amplitude_apply : amplitude 1 u v = excitation 1 u (seaInverse 1 u v) := rfl

theorem pairing_toeplitz (hu : MemLp u ⊤) :
    pairing (toeplitz 1 u v) w = pairing v (toeplitz 1 u w) := by
  simp only [toeplitz_apply, pairing_add, pairing_sub, add_pairing, sub_pairing, pairing_fermiProj,
    pairing_mulOp _ _ hu]

theorem fermiKernel_one_pos : 0 < fermiKernel 1 0 := by
  rw [fermiKernel_zero zero_le_one]
  --> ⊢ 0 < 1 ^ 3 / (6 * Real.pi ^ 2)
  positivity

theorem norm_fermiVec_one (y : Space) : ‖fermiVec 1 y‖ = √(fermiKernel 1 0) := by
  rw [← norm_fermiVec_sq 1 y, Real.sqrt_sq (norm_nonneg _)]

theorem norm_freeHole (y : Space) : ‖freeHole y‖ = 1 := by
  rw [freeHole, norm_smul, norm_fermiVec_one, norm_inv, Complex.norm_of_nonneg (Real.sqrt_nonneg _),
    inv_mul_cancel₀ (Real.sqrt_pos.2 fermiKernel_one_pos).ne']

/-! ### Rigid motions -/

variable (g : RigidMotion)

theorem motion_apply (x : Space) : g x = g 0 + g.linearIsometryEquiv x := by
  simpa [add_comm] using g.map_vadd 0 x

theorem motion_sub (x y : Space) : x - g y = g.linearIsometryEquiv (g.symm x - y) := by
  simpa using (g.map_vsub (g.symm x) y).symm

theorem measurePreserving_motion : MeasurePreserving g := by
  rw [funext (motion_apply g)]
  --> ⊢ MeasurePreserving (fun x => g 0 + (AffineIsometryEquiv.linearIsometryEquiv g) x) volume volume
  exact (measurePreserving_add_left _ _).comp g.linearIsometryEquiv.measurePreserving

theorem integral_motion {E : Type*} [NormedAddCommGroup E] [NormedSpace ℝ E] (f : Space → E) :
    ∫ x, f (g x) = ∫ x, f x :=
  (measurePreserving_motion g).integral_comp g.toHomeomorph.measurableEmbedding f

theorem ae_motion {p : Space → Prop} (h : ∀ᵐ x, p x) : ∀ᵐ x, p (g x) :=
  (measurePreserving_motion g).quasiMeasurePreserving.ae h

theorem memLp_motion {p : ENNReal} (h : MemLp u p) : MemLp (fun x => u (g x)) p :=
  h.comp_measurePreserving (measurePreserving_motion g)

theorem exists_move :
    ∃ A : Orbital →L[ℂ] Orbital, ∀ v, (A v).toFun =ᵐ[volume] fun x => v.toFun (g.symm x) := by
  have h := measurePreserving_motion g.symm
  --> h : MeasurePreserving (⇑(AffineIsometryEquiv.symm g)) volume volume
  with_unfolding_all
    exact ⟨(Lp.compMeasurePreservingₗᵢ (E := ℂ) (p := 2) ℂ _ h).toContinuousLinearMap,
      fun v => Lp.coeFn_compMeasurePreserving v h⟩

/-- The action of a rigid motion on orbitals. -/
noncomputable def transport : Orbital →L[ℂ] Orbital := (exists_move g).choose

theorem toFun_transport {v : Orbital} (h : v.toFun =ᵐ[volume] f) :
    (transport g v).toFun =ᵐ[volume] fun x => f (g.symm x) :=
  ((exists_move g).choose_spec v).trans (ae_motion g.symm h)

theorem transport_transport_symm : transport g (transport g.symm v) = v :=
  Orbital.ext (by simpa using toFun_transport g (toFun_transport g.symm (v := v) .rfl))

theorem pairing_transport_eq_overlap {v w : Orbital} (g' : RigidMotion) (hv : v.toFun =ᵐ[volume] f)
    (hw : w.toFun =ᵐ[volume] f') : pairing (transport g v) (transport g' w) = overlap g g' f f' :=
  pairing_eq_integral (toFun_transport g hv) (toFun_transport g' hw)

theorem pairing_transport : pairing (transport g v) (transport g w) = pairing v w :=
  (pairing_transport_eq_overlap g g .rfl .rfl).trans
    (integral_motion _ fun x => v.toFun x * w.toFun x)

theorem inner_transport : ⟪transport g v, transport g w⟫ = ⟪v, w⟫ := by
  rw [Orbital.inner_eq, Orbital.inner_eq, eq_comm, ← integral_motion g.symm, eq_comm]
  --> ⊢ ∫ (x : Space), ((transport g) w).toFun x * (starRingEnd ℂ) (((transport g) v).toFun x) = ∫ (x : Space), w.toFun ((AffineIsometryEquiv.symm g) x) * (starRingEnd ℂ) (v.toFun ((AffineIsometryEquiv.symm g) x))
  exact integral_congr_ae ((toFun_transport g .rfl).mul ((toFun_transport g .rfl).fun_comp conj))

theorem norm_transport : ‖transport g v‖ = ‖v‖ := by
  rw [norm_eq_sqrt_re_inner (𝕜 := ℂ), inner_transport, ← norm_eq_sqrt_re_inner]

theorem transport_fermiVec (y : Space) : transport g (fermiVec 1 y) = fermiVec 1 (g y) :=
  Orbital.ext (by
    --> ⊢ ((transport g) (fermiVec 1 y)).toFun =ᵐ[volume] (fermiVec 1 (g y)).toFun
    filter_upwards [toFun_transport g (toFun_fermiVec 1 y), toFun_fermiVec 1 (g y)] with x p q
    --> x : Space
    --> p : ((transport g) (fermiVec 1 y)).toFun x = ↑(fermiKernel 1 ((AffineIsometryEquiv.symm g) x - y))
    --> q : (fermiVec 1 (g y)).toFun x = ↑(fermiKernel 1 (x - g y))
    --> ⊢ ((transport g) (fermiVec 1 y)).toFun x = (fermiVec 1 (g y)).toFun x
    rw [p, q, motion_sub g, fermiKernel_map])

theorem transport_freeHole (y : Space) : transport g (freeHole y) = freeHole (g y) := by
  rw [freeHole, freeHole, (transport g).map_smul, transport_fermiVec]

theorem fermiProj_transport : fermiProj 1 (transport g v) = transport g (fermiProj 1 v) :=
  Orbital.ext (by
    --> ⊢ ((fermiProj 1) ((transport g) v)).toFun =ᵐ[volume] ((transport g) ((fermiProj 1) v)).toFun
    filter_upwards [toFun_transport g (toFun_fermiProj 1 v),
      toFun_fermiProj 1 (transport g v)] with x p q
    --> x : Space
    --> p : ((transport g) ((fermiProj 1) v)).toFun x = ⟪fermiVec 1 ((AffineIsometryEquiv.symm g) x), v⟫
    --> q : ((fermiProj 1) ((transport g) v)).toFun x = ⟪fermiVec 1 x, (transport g) v⟫
    --> ⊢ ((fermiProj 1) ((transport g) v)).toFun x = ((transport g) ((fermiProj 1) v)).toFun x
    rw [p, q, ← inner_transport _ v g, transport_fermiVec, g.apply_symm_apply])

/-- Multiplication commutes with rigid motions. -/
theorem mulOp_transport (hu : MemLp u ⊤) :
    mulOp (fun x => u (g.symm x)) (transport g v) = transport g (mulOp u v) := Orbital.ext (by
  --> ⊢ ((mulOp fun x => u ((AffineIsometryEquiv.symm g) x)) ((transport g) v)).toFun =ᵐ[volume] ((transport g) ((mulOp u) v)).toFun
  filter_upwards [toFun_transport g (toFun_mulOp hu v), toFun_transport g (v := v) .rfl,
    toFun_mulOp (memLp_motion g.symm hu) (transport g v)] with x p q r
  --> x : Space
  --> p : ((transport g) ((mulOp u) v)).toFun x = u ((AffineIsometryEquiv.symm g) x) * v.toFun ((AffineIsometryEquiv.symm g) x)
  --> q : ((transport g) v).toFun x = v.toFun ((AffineIsometryEquiv.symm g) x)
  --> r : ((mulOp fun x => u ((AffineIsometryEquiv.symm g) x)) ((transport g) v)).toFun x = u ((AffineIsometryEquiv.symm g) x) * ((transport g) v).toFun x
  --> ⊢ … x = ((transport g) ((mulOp u) v)).toFun x
  rw [p, r, q])

end Jellium.Dipoles

end Jellium.Upper.Dipoles.Pairing

section Jellium.Upper.Dipoles.Inverse

/-!
# The inverse of a kick on the sea

It is symmetric for the bilinear pairing. By Cramer's rule, its entries give the density matrices.

Here `seaInverse 1 u` is `T[u]⁻¹`, for the Fermi momentum 1. It exists if the kick `u` is *weak*,
which means that `‖Q u P‖ < 1`. The *amplitude* `Q u P T[u]⁻¹` then describes the particle-hole
pairs in the kicked sea.

## Main statements

* `seaMoment_eq_det_green`: each density matrix is a determinant of entries.
* `norm_seaInverse_le` bounds the inverse.
-/

open MeasureTheory Jellium.Kick
open scoped Shortcuts ComplexConjugate

namespace Jellium.Dipoles

variable {u v : Space → ℂ} {h h' z z' : Orbital} {s t κ ε ε' a b : ℝ} {x y : Space}

/-- A weak kick, whose amplitude has norm at most `s`. -/
structure IsGentle (u : Space → ℂ) (s : ℝ) : Prop extends IsWeakKick 1 u where
  norm_le : ‖amplitude 1 u‖ ≤ s

theorem fermiProj_excitation : fermiProj 1 (excitation 1 u h) = 0 := by
  rw [excitation_apply, (fermiProj 1).map_sub, fermiProj_fermiProj, sub_self]

theorem fermiProj_amplitude : fermiProj 1 (amplitude 1 u h) = 0 := fermiProj_excitation

theorem toeplitz_hole (hh : fermiProj 1 h = h) : toeplitz 1 u h = fermiProj 1 (mulOp u h) := by
  rw [toeplitz_apply, hh, sub_self, zero_add]

theorem mulOp_mulOp (hu : MemLp u ⊤) (hv : MemLp v ⊤) (h : Orbital) :
    mulOp (fun x => u x * v x) h = mulOp u (mulOp v h) := congr($(mulOp_mul hu hv) h)

theorem mulOp_comm (hu : MemLp u ⊤) (hv : MemLp v ⊤) (h : Orbital) :
    mulOp u (mulOp v h) = mulOp v (mulOp u h) := by
  simp only [← mulOp_mulOp, hu, hv, mul_comm]

theorem norm_mulOp_apply_le (hu : MemLp u ⊤) (hs : ∀ x, ‖u x‖ ≤ s) (hh : ‖h‖ ≤ a) :
    ‖mulOp u h‖ ≤ s * a :=
  (mulOp u).le_of_opNorm_le_of_le (norm_mulOp_le hu hs) hh

theorem norm_fermiProj_apply_le (hh : ‖h‖ ≤ a) : ‖fermiProj 1 h‖ ≤ a :=
  one_mul a ▸ (fermiProj 1).le_of_opNorm_le_of_le norm_fermiProj_le hh

section Weak

variable (hu : IsWeakKick 1 u)
include hu

theorem toeplitz_seaInverse (h : Orbital) : toeplitz 1 u (seaInverse 1 u h) = h :=
  congr($hu.mul_inverse h)

theorem seaInverse_toeplitz (h : Orbital) : seaInverse 1 u (toeplitz 1 u h) = h :=
  congr($hu.inverse_mul h)

theorem pairing_seaInverse (h h' : Orbital) :
    pairing (seaInverse 1 u h) h' = pairing h (seaInverse 1 u h') := by
  simpa only [toeplitz_seaInverse hu] using
    (pairing_toeplitz (seaInverse 1 u h) (seaInverse 1 u h') hu.memLp).symm

/-- The entries are symmetric, with no complex conjugation. -/
theorem green_comm (x y : Space) : green u x y = green u y x := by
  rw [green, ← pairing_seaInverse hu, pairing_comm, green]

/-- Wick's theorem for the kicked sea. -/
theorem seaMoment_eq_det_green {k : ℕ} (x y : Fin k → Space) :
    seaMoment 1 u x y =
      seaDet 1 u * (fermiKernel 1 0 ^ k * (Matrix.of fun i j => green u (x i) (y j)).det) := by
  have h := Matrix.det_smul (.of fun i j => green u (x i) (y j)) (fermiKernel 1 0)
  --> h : (↑(fermiKernel 1 0) • Matrix.of fun i j => green u (x i) (y j)).det = ↑(fermiKernel 1 0) ^ Fintype.card (Fin k) * (Matrix.of fun i j => green u (x i) (y j)).det
  rw [Fintype.card_fin] at h
  --> h : … = ↑(fermiKernel 1 0) ^ k * …
  rw [hu.seaMoment_eq 1 x y fun _ => toeplitz_seaInverse hu _, ← h]
  --> ⊢ seaDet 1 u * (Matrix.of fun i j => inner ℂ (fermiVec 1 (x i)) ((seaInverse 1 u) (fermiVec 1 (y j)))).det = seaDet 1 u * (↑(fermiKernel 1 0) • Matrix.of fun i j => green u (x i) (y j)).det
  congr 2
  --> ⊢ … = ↑(fermiKernel 1 0) • …
  ext i j
  --> i j : Fin k  ⊢ Matrix.of (fun i j => …) i j = (↑(fermiKernel 1 0) • …) i j
  simp only [Matrix.smul_apply, Matrix.of_apply, green, freeHole, (seaInverse 1 u).map_smul,
    pairing_smul, smul_pairing, pairing_fermiVec, smul_eq_mul]
  --> ⊢ … = ↑(fermiKernel 1 0) * ((↑√(fermiKernel 1 0))⁻¹ * ((↑√(fermiKernel 1 0))⁻¹ * inner ℂ (fermiVec 1 (x i)) ((seaInverse 1 u) (fermiVec 1 (y j)))))
  rw [← mul_assoc _⁻¹, ← mul_inv, ← Complex.ofReal_mul, Real.mul_self_sqrt fermiKernel_one_pos.le,
    mul_inv_cancel_left₀ (mod_cast fermiKernel_one_pos.ne')]

/-- The inverse maps the sea to itself. -/
theorem fermiProj_seaInverse (hh : fermiProj 1 h = h) :
    fermiProj 1 (seaInverse 1 u h) = seaInverse 1 u h := by
  have comm (z) : toeplitz 1 u (fermiProj 1 z) = fermiProj 1 (toeplitz 1 u z) := by
    simp only [toeplitz_apply, (fermiProj 1).map_add, (fermiProj 1).map_sub, fermiProj_fermiProj]
  rw [← seaInverse_toeplitz hu (fermiProj 1 _), comm, toeplitz_seaInverse hu, hh]

/-- The kicked sea is the graph of the amplitude. -/
theorem mulOp_seaInverse (hh : fermiProj 1 h = h) :
    mulOp u (seaInverse 1 u h) = h + amplitude 1 u h := by
  have := fermiProj_seaInverse hu hh
  --> this : (fermiProj 1) ((seaInverse 1 u) h) = (seaInverse 1 u) h
  rw [amplitude_apply, excitation_apply, this, ← toeplitz_hole this, toeplitz_seaInverse hu,
    add_sub_cancel]

/-- By unitarity, a small amplitude to leave the sea bounds the inverse. -/
theorem norm_seaInverse_le (hs : ‖excitation 1 u‖ ≤ s) (h₁ : s < 1) :
    ‖seaInverse 1 u‖ ≤ 1 / √(1 - s ^ 2) := by
  obtain ⟨R, p, -, q⟩ := hu.exists_inverse 1 (pow_le_pow_left₀ (norm_nonneg _) hs 2)
    (pow_lt_one₀ ((norm_nonneg _).trans hs) h₁ two_ne_zero)
  --> R : Orbital →L[ℂ] Orbital;  p : toeplitz 1 u * R = 1;  q : ‖R‖ ≤ (√(1 - s ^ 2))⁻¹
  rwa [left_inv_eq_right_inv hu.inverse_mul p, one_div]

end Weak

namespace IsGentle

variable (hu : IsGentle u s)
include hu

theorem nonneg : 0 ≤ s := (norm_nonneg _).trans hu.norm_le

theorem norm_excitation_le : ‖excitation 1 u‖ ≤ s := by
  rw [← hu.amplitude_mul, ← mul_one s]
  --> ⊢ ‖amplitude 1 u * toeplitz 1 u‖ ≤ s * 1
  exact norm_mul_le_of_le hu.norm_le hu.norm_toeplitz_le

end IsGentle

end Jellium.Dipoles

end Jellium.Upper.Dipoles.Inverse

section Jellium.Upper.Dipoles.Moving

/-!
# Rigid motions of operators

The amplitude of a kick moves rigidly with it, and keeps its norms.

So it is enough to study a dipole in standard position (`isTransported_amplitude`).
-/

open MeasureTheory Jellium.Kick Jellium.Math
open scoped Shortcuts ComplexConjugate ComplexInnerProductSpace

namespace Jellium.Dipoles

variable {u ζ ρ : Space → ℂ} {h h' : Orbital} {s S η n ε δ : ℝ} {y : Space} (g : RigidMotion)

/-- `B` is the operator `A`, moved by `g`. -/
def IsTransported (A B : Orbital →L[ℂ] Orbital) : Prop := ∀ v, B (transport g v) = transport g (A v)

theorem transport_surjective : Function.Surjective (transport g) :=
  fun v => ⟨_, transport_transport_symm v g⟩

theorem opNorm_transport_le : ‖transport g‖ ≤ 1 :=
  (transport g).opNorm_le_bound zero_le_one fun v => by rw [norm_transport, one_mul]

namespace IsTransported

variable {g} {A B A' B' : Orbital →L[ℂ] Orbital} (hA : IsTransported g A B)
include hA

theorem mul (h : IsTransported g A' B') : IsTransported g (A * A') (B * B') :=
  fun v => congr(B $(h v)).trans (hA _)

/-- Rigid motions are unitary, so they respect adjoints. -/
theorem adjoint : IsTransported g (star A) (star B) := fun v =>
  ext_inner_left ℂ ((transport_surjective g).forall.2 fun w => by
    --> ⊢ ⟪(transport g) w, (star B) ((transport g) v)⟫ = ⟪(transport g) w, (transport g) ((star A) v)⟫
    rw [inner_star_apply, hA, inner_transport, inner_transport, inner_star_apply])

theorem eq : transport g * A * transport g.symm = B :=
  ContinuousLinearMap.ext fun v => (hA _).symm.trans congr(B $(transport_transport_symm v g))

theorem norm_le (h : ‖A‖ ≤ s) : ‖B‖ ≤ s := by
  simpa only [hA.eq, one_mul, mul_one] using
    norm_mul_le_of_le (norm_mul_le_of_le (opNorm_transport_le g) h) (opNorm_transport_le g.symm)

theorem hsLe (h : HSLe A s) : HSLe B s :=
  ((h.contract_left (opNorm_transport_le g)).contract_right
    (opNorm_transport_le g.symm)).congr hA.eq

end IsTransported

theorem isTransported_excitation (hu : MemLp u ⊤) :
    IsTransported g (excitation 1 u) (excitation 1 fun x => u (g.symm x)) := fun v => by
  --> ⊢ (excitation 1 fun x => u ((AffineIsometryEquiv.symm g) x)) ((transport g) v) = (transport g) ((excitation 1 u) v)
  simp only [excitation_apply, fermiProj_transport, mulOp_transport _ g hu, (transport g).map_sub]

theorem isTransported_toeplitz (hu : MemLp u ⊤) :
    IsTransported g (toeplitz 1 u) (toeplitz 1 fun x => u (g.symm x)) := fun v => by
  --> ⊢ (toeplitz 1 fun x => u ((AffineIsometryEquiv.symm g) x)) ((transport g) v) = (transport g) ((toeplitz 1 u) v)
  simp only [toeplitz_apply, fermiProj_transport, mulOp_transport _ g hu, (transport g).map_sub,
    (transport g).map_add]

/-- A moved weak kick is weak. -/
theorem isWeakKick_motion (hu : IsWeakKick 1 u) : IsWeakKick 1 fun x => u (g.symm x) :=
  ⟨⟨fun _ => hu.norm_eq _,
      (measurePreserving_motion _).integrable_comp_of_integrable hu.1.integrable⟩,
    (pow_le_pow_left₀
      (norm_nonneg _) ((isTransported_excitation g hu.memLp).norm_le le_rfl) 2).trans_lt hu.norm_lt⟩

/-- The amplitude moves with the kick. -/
theorem isTransported_amplitude (hu : IsWeakKick 1 u) :
    IsTransported g (amplitude 1 u) (amplitude 1 fun x => u (g.symm x)) :=
  (isTransported_excitation g hu.memLp).mul fun v => by
    --> ⊢ (seaInverse 1 fun x => u ((AffineIsometryEquiv.symm g) x)) ((transport g) v) = (transport g) ((seaInverse 1 u) v)
    rw [eq_comm, ← seaInverse_toeplitz (isWeakKick_motion g hu) (transport g _),
      isTransported_toeplitz g hu.memLp, toeplitz_seaInverse hu]

end Jellium.Dipoles

end Jellium.Upper.Dipoles.Moving

section Jellium.Upper.Growth.Symmetry

/-!
# Kicks and their moments under rigid motions

The Fermi sea is invariant under rigid motions, and the pair function is radial. So if we move a
dipole, its kick moves with it, and its density matrices don't change (`seaMoment_comp_motion`,
`green_motion`).
-/

open MeasureTheory Jellium.Kick Jellium.Dipoles Jellium.Math
open scoped Shortcuts

namespace Jellium.Growth

/-- `f` is integrable, and depends only on the distance from the origin. -/
def IsCentral (f : Space → ℝ) : Prop := Integrable f ∧ ∀ x y, ‖x‖ = ‖y‖ → f x = f y

variable {f : Space → ℝ} {u : Space → ℂ} (g : RigidMotion) (x y : Space) (A B : Dipole)

theorem IsCentral.comm (h : IsCentral f) : f (x - y) = f (y - x) := h.2 _ _ (norm_sub_rev x y)

theorem IsCentral.motion (h : IsCentral f) : f (g x - g y) = f (x - y) :=
  h.2 _ _ (by simpa only [dist_eq_norm] using g.dist_map x y)

theorem IsCentral.kick_motion (h : IsCentral f) :
    dipoleKick f (g A.1, g A.2) = fun z => dipoleKick f A (g.symm z) := by
  ext z; /-> z : Space  ⊢ dipoleKick f (g A.1, g A.2) z = dipoleKick f A ((AffineIsometryEquiv.symm g) z) -/ simp only [dipoleKick, ← h.motion g (g.symm z), g.apply_symm_apply]

theorem isTransported_seaInverse (hu : IsWeakKick 1 u) :
    IsTransported g (seaInverse 1 u) (seaInverse 1 fun x => u (g.symm x)) := fun v => by
  --> ⊢ (seaInverse 1 fun x => u ((AffineIsometryEquiv.symm g) x)) ((transport g) v) = (transport g) ((seaInverse 1 u) v)
  rw [eq_comm, ← seaInverse_toeplitz (isWeakKick_motion g hu) (transport g _),
    isTransported_toeplitz g hu.memLp, toeplitz_seaInverse hu]

/-- The moments of the sea are invariant under rigid motions, even for a complex phase. -/
theorem seaMoment_comp_motion (hu : Integrable (u · - 1)) {k : ℕ} (x y : Fin k → Space) :
    seaMoment 1 (u <| g ·) x y = seaMoment 1 u (g <| x ·) (g <| y ·) := by
  have hm := measurePreserving_motion g
  --> hm : MeasurePreserving (⇑g) volume volume
  have he := isFrame_fermiVec 1
  --> he : IsFrame (fermiVec 1) (fermiKernel 1 0)
  rw [seaMoment, ← he.frameMoment_congr (u := (u <| g ·)) (f := (fermiVec 1 <| g ·))
    (hm.integrable_comp_of_integrable hu) x y
    ⟨he.measurable.comp_measurable hm.1, fun _ => he.norm_sq_le _⟩
    fun x y => by simp only [← transport_fermiVec, inner_transport]]
  --> ⊢ frameMoment volume (fun x => fermiVec 1 (g x)) (fun x => u (g x)) x y = …
  simp only [seaMoment, frameMoment, mixture]
  --> ⊢ (minorDet (1 + ∫ (x : Space), (u (g x) - 1) • ketBra (fermiVec 1 (g x)) (fermiVec 1 (g x)) ∂volume) (fun j => fermiVec 1 (g (x j))) fun j => fermiVec 1 (g (y j))) = minorDet (1 + ∫ (x : Space), (u x - 1) • ketBra (fermiVec 1 x) (fermiVec 1 x)) (fun j => fermiVec 1 (g (x j))) fun j => fermiVec 1 (g (y j))
  conv_rhs => rw [← integral_motion g]

/-- An entry doesn't change if we move the kick and both holes together. -/
theorem green_motion (hu : IsWeakKick 1 u) :
    green (fun z => u (g.symm z)) (g x) (g y) = green u x y := by
  rw [green, ← transport_freeHole, ← transport_freeHole, isTransported_seaInverse g hu,
    pairing_transport, green]

end Jellium.Growth

end Jellium.Upper.Growth.Symmetry

section Jellium.Upper.Dipoles.Traces

/-!
# The trace of a product of two operators

These are more facts on `hsInner A B = tr (A† B)`, for Hilbert-Schmidt operators. The main one,
`hsInner_eq_integral_rows`, writes it as an integral over space of the inner products of their
kernels' rows.
-/

open MeasureTheory Jellium.Kick Jellium.Math
open scoped Shortcuts ComplexConjugate ComplexInnerProductSpace

namespace Jellium.Dipoles

variable {u v ζ ζ' ρ ρ' f φ : Space → ℂ} {s S η n ε s' S' η' n' ε' : ℝ}

section HilbertSchmidt

variable {H : Type*} [NormedAddCommGroup H] [InnerProductSpace ℂ H] [CompleteSpace H]
  {A B C D : H →L[ℂ] H}

theorem norm_hsInner_le_of_le (hA : HSLe A s) (hB : HSLe B s') : ‖hsInner A B‖ ≤ s * s' :=
  (hA.isHS.norm_hsInner_le hB.isHS).trans (mul_le_mul hA.le hB.le (hsNorm_nonneg _) hA.nonneg)

/-- The trace is cyclic. -/
theorem hsNorm_star_mul_sq (hA : IsHS A) (hB : IsHS B) :
    (hsNorm (star A * B) ^ 2 : ℝ) = hsInner (A * star A) (B * star B) := by
  rw [← (hB.mul_left _).hsInner_self]
  --> ⊢ hsInner (star A * B) (star A * B) = hsInner (A * star A) (B * star B)
  simpa only [hsInner, star_mul, star_star, mul_assoc] using
    hB.star.trace_mul_comm (hA.mul_right (star A * B))

/-- `A A†` and `A† A` have the same Hilbert-Schmidt norm. -/
theorem hsLe_mul_star (hA : IsHS A) (h : HSLe (star A * A) s) : HSLe (A * star A) s := by
  have := (hsNorm_star_mul_sq hA hA).trans (hA.mul_right _).hsInner_self
  --> this : ↑(hsNorm (star A * A) ^ 2) = ↑(hsNorm (A * star A) ^ 2)
  rw [Complex.ofReal_inj, sq_eq_sq₀ (hsNorm_nonneg _) (hsNorm_nonneg _)] at this
  --> this : hsNorm (star A * A) = hsNorm (A * star A)
  exact ⟨hA.mul_right _, this ▸ h.le⟩

end HilbertSchmidt

/-- A trace may be taken over positions. -/
theorem hsInner_eq_integral_rows {A B : Orbital →L[ℂ] Orbital} {v w : Space → Orbital} (hA : IsHS A)
    (hB : IsHS B) (hv : HasRows A v) (hw : HasRows B w) : hsInner A B = ∫ t, ⟪w t, v t⟫ := by
  obtain ⟨iv, ev⟩ := hv.integral_norm_sq hA
  -- We know the case `A = B`, and polarisation gives the real part.
  --> iv : Integrable (fun x => ‖v x‖ ^ 2) volume;  ev : ∫ (t : Space), ‖v t‖ ^ 2 = hsNorm A ^ 2
  have key {B w} (hB : IsHS B) (hw : HasRows B w) : (hsInner A B).re = (∫ t, ⟪w t, v t⟫).re := by
    obtain ⟨iw, ew⟩ := hw.integral_norm_sq hB
    --> iw : Integrable (fun x => ‖w x‖ ^ 2) volume;  ew : ∫ (t : Space), ‖w t‖ ^ 2 = hsNorm B ^ 2
    have i : Integrable fun t => ⟪w t, v t⟫ :=
      (iw.fun_add iv).mono' (hw.measurable.inner hv.measurable) (.of_forall fun t =>
        (norm_inner_le_norm ..).trans (by nlinarith [sq_nonneg (‖w t‖ - ‖v t‖)]))
    have h := ((hw.sub hv).integral_norm_sq (hB.sub hA)).2
    --> h : ∫ (t : Space), ‖w t - v t‖ ^ 2 = hsNorm (B - A) ^ 2
    simp only [norm_sub_sq (𝕜 := ℂ)] at h
    --> h : ∫ (t : Space), ‖w t‖ ^ 2 - 2 * RCLike.re ⟪w t, v t⟫ + ‖v t‖ ^ 2 = hsNorm (B - A) ^ 2
    rw [integral_add (iw.sub' (i.re.const_mul 2)) iv, integral_sub iw (i.re.const_mul 2),
      integral_const_mul, integral_re i, hsNorm_sub_rev, hA.hsNorm_sub_sq hB,
      RCLike.re_to_complex] at h
    --> h : (∫ (a : Space), ‖w a‖ ^ 2) - 2 * (∫ (x : Space), ⟪w x, v x⟫).re + ∫ (a : Space), ‖v a‖ ^ 2 = hsNorm A ^ 2 - 2 * (hsInner A B).re + hsNorm B ^ 2
    linarith
  -- For the imaginary part, replace `B` by `i B`.
  have h := key (w := fun t => conj Complex.I • w t) (hB.smul .I)
    ⟨hw.measurable.fun_const_smul _, fun φ =>
      (Orbital.toFun_smul _ _).trans ((hw.eq φ).mono fun t h => by simp [h, inner_smul_left])⟩
  --> h : (hsInner A (Complex.I • B)).re = (∫ (t : Space), ⟪(starRingEnd ℂ) Complex.I • w t, v t⟫).re
  rw [hsInner, mul_smul_comm, trace_smul] at h
  --> h : (Complex.I * trace (star A * B)).re = (∫ (t : Space), ⟪(starRingEnd ℂ) Complex.I • w t, v t⟫).re
  simp only [inner_smul_left, Complex.conj_conj, integral_const_mul, Complex.I_mul_re, neg_inj] at h
  --> h : (trace (star A * B)).im = (∫ (a : Space), ⟪w a, v a⟫).im
  exact Complex.ext (key hB hw) h

end Jellium.Dipoles

end Jellium.Upper.Dipoles.Traces

section Jellium.Upper.Sharp.SharedPair

/-!
# One pair that is shared by two kicks

The particle of this pair propagates with `Q = 1 - P`. So the amplitude is a term in which the two
kicks overlap, less one in which they are joined by two holes. Both are symmetric in the kicks, and
integrable in their distance.

In formulas, with the dressed holes `T[u]⁻¹ P(·, z)`,

    K = ∫ (u - 1) (v - 1) (T[u]⁻¹ P T[v]⁻¹)(z, z) dz - tr (1 - T[u]⁻¹) (1 - T[v]⁻¹).

This is `sharedPair_eq`. The bounds here are crude, since they only justify exchanging integrals.
-/

open MeasureTheory Jellium.Math Jellium.Kick Jellium.Growth Jellium.Dipoles
open scoped Shortcuts ComplexConjugate ComplexInnerProductSpace

namespace Jellium.Sharp

/-- How much two kicks overlap, directly (with the weight `a`) and through a hole (`b`). -/
noncomputable def kickContact (a b : ℝ) (u v : Space → ℂ) : ℝ :=
  a * (∫ z, ‖u z - 1‖ * ‖v z - 1‖) + b * ∫ z, convFermiSq 1 (‖u · - 1‖) z * ‖v z - 1‖

variable {u v : Space → ℂ} {s : ℝ}

/-- By time reversal, the opposite kick excites just as much. -/
theorem norm_excitation_conj_le (hu : IsKick u) (h : ‖excitation 1 u‖ ≤ s) :
    ‖excitation 1 fun z => conj (u z)‖ ≤ s := by
  have mul (w) : mulOp (fun z => conj (u z)) (bar w) = bar (mulOp u w) := Orbital.ext <| by
    --> w : Orbital
    --> ⊢ ((mulOp fun z => (starRingEnd ℂ) (u z)) (bar w)).toFun =ᵐ[volume] (bar ((mulOp u) w)).toFun
    filter_upwards [toFun_mulOp hu.conjugate.memLp (bar w), toFun_bar w, toFun_bar (mulOp u w),
      toFun_mulOp hu.memLp w] with x h₁ h₂ h₃ h₄
    --> x : Space
    --> h₁ : ((mulOp fun x => (starRingEnd ℂ) (u x)) (bar w)).toFun x = (starRingEnd ℂ) (u x) * (bar w).toFun x
    --> h₂ : (bar w).toFun x = (starRingEnd ℂ) (w.toFun x)
    --> h₃ : (bar ((mulOp u) w)).toFun x = (starRingEnd ℂ) (((mulOp u) w).toFun x)
    --> h₄ : ((mulOp u) w).toFun x = u x * w.toFun x
    --> ⊢ ((mulOp fun z => (starRingEnd ℂ) (u z)) (bar w)).toFun x = (bar ((mulOp u) w)).toFun x
    rw [h₁, h₂, h₃, h₄, map_mul]
  have sub (w w') : bar w - bar w' = bar (w - w') :=
    ext_inner_right ℂ fun z => by simp only [inner_sub_left, ← pairing_eq_inner, sub_pairing]
  refine ContinuousLinearMap.opNorm_le_bound _ ((norm_nonneg _).trans h) fun w => ?_
  --> w : Orbital  ⊢ ‖(excitation 1 fun z => (starRingEnd ℂ) (u z)) w‖ ≤ s * ‖w‖
  obtain ⟨w, rfl⟩ := Function.Involutive.surjective bar_bar w
  --> ⊢ ‖(excitation 1 fun z => (starRingEnd ℂ) (u z)) (bar w)‖ ≤ s * ‖bar w‖
  rw [excitation_apply, ← bar_fermiProj, mul, ← bar_fermiProj, sub, ← excitation_apply, norm_bar,
    norm_bar]
  --> ⊢ ‖(excitation 1 u) w‖ ≤ s * ‖w‖
  exact ContinuousLinearMap.le_of_opNorm_le _ h _

/-- If a kick lifts at most 4/5 of the norm of any orbital out of the sea, then `‖T⁻¹‖ ≤ 2`. -/
theorem isWeakKick_of_le (hu : IsKick u) (h : ‖excitation 1 u‖ ≤ 4 / 5) :
    IsWeakKick 1 u ∧ ‖seaInverse 1 u‖ ≤ 2 := by
  have weak : IsWeakKick 1 u := ⟨hu, by grw [h]; /-> ⊢ (4 / 5) ^ 2 < 1 -/ norm_num⟩
  exact ⟨weak, (norm_seaInverse_le weak h (by norm_num)).trans (by norm_num)⟩

theorem isWeakKick_conj (hu : IsWeakKick 1 u) : IsWeakKick 1 fun z => conj (u z) :=
  ⟨hu.conjugate, by grw [norm_excitation_conj_le hu.1 le_rfl]; /-> ⊢ ‖excitation 1 u‖ ^ 2 < 1 -/ exact hu.norm_lt⟩

theorem star_seaInverse (hu : IsKick u) :
    star (seaInverse 1 u) = seaInverse 1 fun z => conj (u z) := by
  rw [seaInverse, ← Ring.inverse_star, star_toeplitz 1 hu.memLp, seaInverse]

theorem isHS_amplitude (hu : IsKick u) : IsHS (amplitude 1 u) := (hu.isHS 1).mul_right _

theorem norm_kick_sub_one_le (hu : IsKick u) (z : Space) : ‖u z - 1‖ ≤ 2 :=
  (norm_sub_le_of_le (hu.norm_eq z).le norm_one.le).trans_eq one_add_one_eq_two

theorem hsInner_mixture_eq_convFermiSq {f g : Space → ℝ} (hf : Integrable f) (hg : Integrable g) :
    hsInner (mixture volume (fermiVec 1) (f ·)) (mixture volume (fermiVec 1) (g ·)) =
      (∫ z, convFermiSq 1 f z * g z : ℝ) := by
  rw [hsInner_mixture_fermiVec 1 (g := (f ·)) (g' := (g ·)) hf.ofReal hg.ofReal]
  --> ⊢ ∫ (x : Space), ↑(g x) * ∫ (y : Space), (starRingEnd ℂ) ↑(f y) * ↑(fermiKernel 1 (y - x)) ^ 2 = …
  simp only [convFermiSq, Complex.conj_ofReal, ← Complex.ofReal_pow, ← Complex.ofReal_mul,
    integral_complex_ofReal, mul_comm (g _)]

/-! ### Any number of shared pairs -/

/-- Thouless's formula for the overlap of two kicked seas, which is the determinant of (4). -/
theorem one_add_pairSeries (hu : IsWeakKick 1 u) (hv : IsWeakKick 1 v) :
    1 + pairSeries u v =
      fredholmDet (1 + star (amplitude 1 fun z => conj (u z)) * amplitude 1 v) := by
  have ne := norm_pos_iff.1 hu.norm_seaDet_pos
  --> ne : seaDet 1 u ≠ 0
  have ne' := norm_pos_iff.1 hv.norm_seaDet_pos
  --> ne' : seaDet 1 v ≠ 0
  rw [pairSeries, (hu.seaDet_mul 1 hv.1 hu.mul_inverse hv.inverse_mul).2.2, Kick.amplitude,
    Kick.amplitude, star_mul, ← star_seaInverse hu.1, star_star]
  --> ⊢ 1 + (seaDet 1 u * fredholmDet (1 + seaInverse 1 u * star (excitation 1 fun x => (starRingEnd ℂ) (u x)) * (excitation 1 v * seaInverse 1 v)) * seaDet 1 v / (seaDet 1 u * seaDet 1 v) - 1) = fredholmDet (1 + seaInverse 1 u * star (excitation 1 fun z => (starRingEnd ℂ) (u z)) * (excitation 1 v * seaInverse 1 v))
  field

/-- The determinant factorises unless the kicks are in contact. -/
theorem exists_norm_covariance_le (L : ℝ) :
    ∃ a ≥ 0, ∃ b ≥ 0, ∀ {u v}, IsKick u → IsKick v → ∫ z, ‖u z - 1‖ ≤ L → ∫ z, ‖v z - 1‖ ≤ L →
      ‖seaDet 1 (fun z => v z * u z) - seaDet 1 v * seaDet 1 u‖ ≤ kickContact a b u v := by
  have := ν_pos
  --> this : 0 < ν
  have := detConst_pos (L * ν + L * ν + (L * ν + L * ν))
  --> this : 0 < detConst (L * ν + L * ν + (L * ν + L * ν))
  refine ⟨lipschitzConst (L * ν + L * ν) * ν, by unfold lipschitzConst detBound; /-> ⊢ (detConst (L * ν + L * ν + (L * ν + L * ν)) * Real.exp (L * ν + L * ν + (L * ν + L * ν)) + Real.exp ((L * ν + L * ν) ^ 2 / 2) * Real.exp (L * ν + L * ν) * Real.exp (L * ν + L * ν)) * ν ≥ 0 -/ positivity,
    clusterConst (L * ν), (mul_pos (mul_pos (detConst_pos _) two_pos) (Real.exp_pos _)).le,
    fun {u v} hu hv huL hvL => ?_⟩
  --> u v : Space → ℂ;  hu : IsKick u;  hv : IsKick v;  huL : ∫ (z : Space), ‖u z - 1‖ ≤ L
  --> hvL : ∫ (z : Space), ‖v z - 1‖ ≤ L
  --> ⊢ … ≤ kickContact (lipschitzConst (L * ν + L * ν) * ν) (clusterConst (L * ν)) u v
  have hF := isFrame_fermiVec 1
  --> hF : IsFrame (fermiVec 1) (fermiKernel 1 0)
  have huv := hu.integrable.mul_bdd hv.integrable.1 (.of_forall (norm_kick_sub_one_le hv))
  --> huv : Integrable (fun x => (u x - 1) * (v x - 1)) volume
  have hle := integral_mono huv.norm (hu.integrable.norm.mul_const _)
    (norm_mul_le_of_le le_rfl <| norm_kick_sub_one_le hv ·)
  --> hle : ∫ (x : Space), ‖(u x - 1) * (v x - 1)‖ ≤ ∫ (x : Space), ‖u x - 1‖ * 2
  rw [integral_mul_const] at hle
  --> hle : ∫ (x : Space), ‖(u x - 1) * (v x - 1)‖ ≤ (∫ (a : Space), ‖u a - 1‖) * 2
  have bound {g : Space → ℂ} (hg : Integrable g) (h : ∫ z, ‖g z‖ ≤ L) :=
    And.intro (hF.traceBound_mixture ν_pos.le hg h) (hF.traceBound_mixture (g := (‖g ·‖)) (L := L)
      ν_pos.le hg.norm.ofReal (by simpa only [Complex.norm_real, norm_norm]))
  --> bound : ∀ {g : Space → ℂ}, Integrable g volume → ∫ (z : Space), ‖g z‖ ≤ L → TraceBound (mixture volume (fermiVec 1) g) (L * fermiKernel 1 0) ∧ TraceBound (mixture volume (fermiVec 1) fun x => ↑‖g x‖) (L * fermiKernel 1 0)
  obtain ⟨⟨hA, hA'⟩, hB, hB'⟩ := And.intro (bound hu.integrable huL) (bound hv.integrable hvL)
  -- First drop the product `(u - 1) (v - 1)` from the symbol, and then separate the two kicks.
  --> hA : TraceBound (mixture volume (fermiVec 1) fun x => u x - 1) (L * fermiKernel 1 0)
  --> hA' : TraceBound (mixture volume (fermiVec 1) fun x => ↑‖u x - 1‖) (L * fermiKernel 1 0)
  --> hB : TraceBound (mixture volume (fermiVec 1) fun x => v x - 1) (L * fermiKernel 1 0)
  --> hB' : TraceBound (mixture volume (fermiVec 1) fun x => ↑‖v x - 1‖) (L * fermiKernel 1 0)
  refine (congrArg norm ?_).trans_le ((norm_add_le_of_le
    ((hA.add hB).norm_fredholmDet_add_sub_le (hF.traceBound_mixture ν_pos.le huv le_rfl)
      (by linear_combination ν * (hle + 2 * huL)))
    (hA.norm_fredholmDet_sub_mul_le hB hA' hB' (hF.dominates_mixture hu.integrable)
      (hF.dominates_mixture hv.integrable))).trans_eq ?_)
  · have e (z) : v z * u z - 1 = u z - 1 + (v z - 1) + (u z - 1) * (v z - 1) := by ring
    simp only [seaDet, seaMoment, frameMoment, minorDet, e,
      hF.mixture_add (hu.integrable.fun_add hv.integrable) huv,
      hF.mixture_add hu.integrable hv.integrable]
    ring
  --> ⊢ lipschitzConst (L * fermiKernel 1 0 + L * fermiKernel 1 0) * ((∫ (z : Space), ‖(u z - 1) * (v z - 1)‖ ∂volume) * fermiKernel 1 0) + clusterConst (L * fermiKernel 1 0) * (trace ((mixture volume (fermiVec 1) fun x => ↑‖u x - 1‖) * mixture volume (fermiVec 1) fun x => ↑‖v x - 1‖)).re = …
  · have link := hsInner_mixture_eq_convFermiSq hu.integrable.norm hv.integrable.norm
    --> link : hsInner (mixture volume (fermiVec 1) fun x => ↑‖u x - 1‖) (mixture volume (fermiVec 1) fun x => ↑‖v x - 1‖) = ↑(∫ (z : Space), convFermiSq 1 (fun a => ‖u a - 1‖) z * ‖v z - 1‖)
    simp only [hsInner, hF.star_mixture (g := (‖u · - 1‖)) hu.integrable.norm.ofReal,
      Complex.conj_ofReal] at link
    --> link : trace (… * mixture volume (fermiVec 1) fun x => ↑‖v x - 1‖) = …
    simp only [link, kickContact, Complex.ofReal_re, norm_mul]
    --> ⊢ … * ((∫ (z : Space), ‖u z - 1‖ * ‖v z - 1‖ ∂volume) * fermiKernel 1 0) + clusterConst (L * fermiKernel 1 0) * ∫ (z : Space), convFermiSq 1 (fun a => ‖u a - 1‖) z * ‖v z - 1‖ = (lipschitzConst (L * ν + L * ν) * ν * ∫ (z : Space), ‖u z - 1‖ * ‖v z - 1‖) + clusterConst (L * ν) * ∫ (z : Space), convFermiSq 1 (fun x => ‖u x - 1‖) z * ‖v z - 1‖
    ring

/-! ### One shared pair -/

/-- Scattering within the sea begins and ends where the kick is: `1 - T⁻¹ = A M A†`, where
`A = P √|u - 1|`, and `M` is bounded. -/
theorem exists_scattering (hu : IsWeakKick 1 u) (hR : ‖seaInverse 1 u‖ ≤ s) :
    ∃ A M, IsHS A ∧ ‖M‖ ≤ 1 + 4 * s ∧ A * star A = mixture volume (fermiVec 1) (‖u · - 1‖) ∧
      1 - seaInverse 1 u = A * M * star A := by
  -- We write `u - 1 = a σ a`, with a phase `σ`.
  let a (z) : ℂ := √‖u z - 1‖
  let σ (z) : ℂ := (u z - 1) / ‖u z - 1‖
  have hm := hu.integrable.aemeasurable
  --> hm : AEMeasurable (fun x => u x - 1) volume
  have a_le (z) : ‖a z‖ ≤ 2 := (Complex.norm_of_nonneg (Real.sqrt_nonneg _)).trans_le
    (Real.sqrt_le_iff.2 ⟨zero_le_two, by linarith [norm_kick_sub_one_le hu.1 z]⟩)
  have σ_le (z) : ‖σ z‖ ≤ 1 := by simpa [σ] using div_self_le_one _
  have ha : MemLp a ⊤ :=
    memLp_top_of_bound hm.norm.sqrt.complex_ofReal.aestronglyMeasurable _ (.of_forall a_le)
  have hσ : MemLp σ ⊤ :=
    memLp_top_of_bound (hm.fun_div hm.norm.complex_ofReal).aestronglyMeasurable _ (.of_forall σ_le)
  -- Between `A` and its adjoint, a function `τ` becomes the compression of `|u - 1| τ` to the sea.
  have sandwich {τ f : Space → ℂ} (hτ : MemLp τ ⊤) (hf : Integrable f)
      (e : ∀ z, ‖u z - 1‖ * τ z = f z) :
      fermiProj 1 * mulOp a * mulOp τ * star (fermiProj 1 * mulOp a) =
        mixture volume (fermiVec 1) f := by
    obtain rfl : (fun z => a z * τ z * conj (a z)) = f := funext fun z => by
      --> z : Space  ⊢ a z * τ z * (starRingEnd ℂ) (a z) = f z
      rw [← e, Complex.conj_ofReal, mul_right_comm, ← Complex.ofReal_mul,
        Real.mul_self_sqrt (norm_nonneg _)]
    --> ⊢ … = mixture volume (fermiVec 1) fun z => a z * τ z * (starRingEnd ℂ) (a z)
    have h : MemLp (fun z => a z * τ z) ⊤ := ha.fun_mul hτ
    rw [← fermiProj_mulOp_fermiProj 1 (h.fun_mul (memLp_conj ha)) hf, mulOp_mul h (memLp_conj ha),
      mulOp_mul ha hτ, star_mul, star_fermiProj, star_mulOp ha]
    --> ⊢ fermiProj 1 * mulOp a * mulOp τ * ((mulOp fun x => (starRingEnd ℂ) (a x)) * fermiProj 1) = fermiProj 1 * (mulOp a * mulOp τ * mulOp fun x => (starRingEnd ℂ) (a x)) * fermiProj 1
    simp only [mul_assoc]
  have square := sandwich (memLp_top_const 1) hu.integrable.norm.ofReal fun _ => mul_one _
  --> square : (fermiProj 1 * mulOp a * mulOp fun x => 1) * star (fermiProj 1 * mulOp a) = mixture volume (fermiVec 1) fun x => ↑‖u x - 1‖
  have kick := sandwich hσ hu.integrable fun z => mul_div_cancel_of_imp' (by simp)
  --> kick : fermiProj 1 * mulOp a * mulOp σ * star (fermiProj 1 * mulOp a) = mixture volume (fermiVec 1) fun x => u x - 1
  have hA := norm_mul_le_of_le (norm_fermiProj_le (kF := 1)) (norm_mulOp_le ha a_le)
  --> hA : ‖fermiProj 1 * mulOp a‖ ≤ 1 * 2
  have hS := norm_mulOp_le hσ σ_le
  --> hS : ‖mulOp σ‖ ≤ 1
  rw [mulOp_const, one_smul, mul_one] at square
  -- Now `T = 1 + A S A†`, and Dyson's equation gives its inverse.
  --> square : fermiProj 1 * mulOp a * star (fermiProj 1 * mulOp a) = mixture volume (fermiVec 1) fun x => ↑‖u x - 1‖
  generalize fermiProj 1 * mulOp a = A, mulOp σ = S at square kick hA hS
  --> A S : Orbital →L[ℂ] Orbital;  square : A * star A = mixture volume (fermiVec 1) fun x => ↑‖u x - 1‖
  --> kick : A * S * star A = mixture volume (fermiVec 1) fun x => u x - 1;  hA : ‖A‖ ≤ 1 * 2;  hS : ‖S‖ ≤ 1
  refine ⟨A, S - S * star A * seaInverse 1 u * A * S, ?_, ?_, square, ?_⟩
  --> ⊢ IsHS A
  · refine star_star A ▸ (IsTraceClass.isHS_of_star_mul_self ?_).star
    --> ⊢ IsTraceClass (star (star A) * star A)
    rw [star_star, square]
    --> ⊢ IsTraceClass (mixture volume (fermiVec 1) fun x => ↑‖u x - 1‖)
    exact (isFrame_fermiVec 1).isTraceClass_mixture hu.integrable.norm.ofReal
  --> ⊢ ‖S - S * star A * seaInverse 1 u * A * S‖ ≤ 1 + 4 * s
  · exact (norm_sub_le_of_le hS (norm_mul_le_of_le
      (norm_mul_le_of_le (norm_mul_le_of_le (norm_mul_le_of_le hS ((norm_star A).trans_le hA)) hR)
        hA) hS)).trans_eq (by ring)
  --> ⊢ 1 - seaInverse 1 u = A * (S - S * star A * seaInverse 1 u * A * S) * star A
  · have e : A * S * star A = toeplitz 1 u - 1 := by rw [kick, hu.toeplitz_eq, add_sub_cancel_left]
    calc _ = A * S * star A - A * S * star A * seaInverse 1 u * (A * S * star A) := by
          simp only [e, sub_mul, mul_sub, hu.mul_inverse, hu.inverse_mul, one_mul, mul_one]; /-> ⊢ 1 - seaInverse 1 u = toeplitz 1 u - 1 - (toeplitz 1 u - 1 - (1 - seaInverse 1 u)) -/ abel
      _ = _ := by noncomm_ring

section

variable (hu : IsWeakKick 1 u) (hv : IsWeakKick 1 v)
include hu

theorem isHS_one_sub_seaInverse : IsHS (1 - seaInverse 1 u) :=
  have ⟨_, _, h, _, _, e⟩ := exists_scattering hu le_rfl
  e ▸ (h.mul_right _).mul_right _

include hv

/-- The amplitude `K`, after we write `Q = 1 - P` for the propagator of its particle. -/
theorem sharedPair_eq :
    sharedPair u v =
      (∫ z, (u z - 1) * (v z - 1) *
          pairing (seaInverse 1 v (fermiVec 1 z)) (seaInverse 1 u (fermiVec 1 z))) -
        trace ((1 - seaInverse 1 u) * (1 - seaInverse 1 v)) := by
  have hF := isFrame_fermiVec 1
  --> hF : IsFrame (fermiVec 1) (fermiKernel 1 0)
  have hi := hu.integrable.mul_bdd hv.integrable.1 (.of_forall (norm_kick_sub_one_le hv.1))
  --> hi : Integrable (fun x => (u x - 1) * (v x - 1)) volume
  have hX := hF.isTraceClass_mixture hi
  -- The joint kick is the sum of the two, plus the contact term `P (u - 1) (v - 1) P`.
  --> hX : IsTraceClass (mixture volume (fermiVec 1) fun x => (u x - 1) * (v x - 1))
  have joint : toeplitz 1 (fun z => u z * v z) =
      toeplitz 1 u + toeplitz 1 v - 1 +
        mixture volume (fermiVec 1) fun z => (u z - 1) * (v z - 1) := by
    have e (z) : u z * v z - 1 = u z - 1 + (v z - 1) + (u z - 1) * (v z - 1) := by ring
    simp only [(hu.1.mul hv.1).toeplitz_eq, hu.toeplitz_eq, hv.toeplitz_eq, e,
      hF.mixture_add (hu.integrable.fun_add hv.integrable) hi,
      hF.mixture_add hu.integrable hv.integrable]
    --> ⊢ 1 + (((mixture volume (fermiVec 1) fun x => u x - 1) + mixture volume (fermiVec 1) fun x => v x - 1) + mixture volume (fermiVec 1) fun x => (u x - 1) * (v x - 1)) = (1 + mixture volume (fermiVec 1) fun x => u x - 1) + (1 + mixture volume (fermiVec 1) fun x => v x - 1) - 1 + …
    abel
  have contact := (hF.hasSum_inner_mixture hi (star (seaInverse 1 u)) (seaInverse 1 v)).unique
    (a₂ := trace (seaInverse 1 u * mixture _ _ _ * seaInverse 1 v)) (by
      --> ⊢ HasSum (fun i => ⟪(star (seaInverse 1 u)) (fixedBasis i), (mixture volume (fermiVec 1) fun x => (u x - 1) * (v x - 1)) ((seaInverse 1 v) (fixedBasis i))⟫) (trace (seaInverse 1 u * mixture ?m.267 ?m.268 ?m.269 * seaInverse 1 v))
      simpa only [← inner_star_apply, star_star, mul_apply_eq_comp] using
        ((hX.mul_left (seaInverse 1 u)).mul_right (seaInverse 1 v)).hasSum)
  --> contact : ∫ (x : Space), (u x - 1) * (v x - 1) * ⟪(star (seaInverse 1 v)) (fermiVec 1 x), (star (star (seaInverse 1 u))) (fermiVec 1 x)⟫ ∂volume = trace ((seaInverse 1 u * mixture volume (fermiVec 1) fun x => (u x - 1) * (v x - 1)) * seaInverse 1 v)
  simp only [← inner_star_apply (star _), star_star, ← pairing_fermiVec,
    ← pairing_seaInverse hv] at contact
  -- Now use `P u Q v P = T[u v] - T[u] T[v]`.
  --> contact : ∫ (x : Space), (u x - 1) * (v x - 1) * pairing ((seaInverse 1 v) (fermiVec 1 x)) ((seaInverse 1 u) (fermiVec 1 x)) ∂volume = …
  rw [contact, ← ((hX.mul_left _).mul_right _).trace_sub
      ((isHS_one_sub_seaInverse hu).isTraceClass_mul (isHS_one_sub_seaInverse hv)), sharedPair,
    hsInner, amplitude, amplitude, star_mul, ← star_seaInverse hu.1, star_star, ← mul_assoc,
    mul_assoc (seaInverse 1 u), eq_sub_of_add_eq' (toeplitz_mul 1 hu.memLp hv.memLp).symm, joint]
  --> ⊢ trace (seaInverse 1 u * ((toeplitz 1 u + toeplitz 1 v - 1 + mixture volume (fermiVec 1) fun z => (u z - 1) * (v z - 1)) - toeplitz 1 u * toeplitz 1 v) * seaInverse 1 v) = trace ((seaInverse 1 u * mixture volume (fermiVec 1) fun x => (u x - 1) * (v x - 1)) * seaInverse 1 v - (1 - seaInverse 1 u) * (1 - seaInverse 1 v))
  simp only [mul_sub, sub_mul, mul_add, add_mul, ← mul_assoc, hu.inverse_mul, one_mul, mul_one]
  simp only [mul_assoc, hv.mul_inverse, mul_one]
  --> ⊢ trace (seaInverse 1 v + seaInverse 1 u - seaInverse 1 u * seaInverse 1 v + seaInverse 1 u * ((mixture volume (fermiVec 1) fun z => u z * v z - v z - (u z - 1)) * seaInverse 1 v) - 1) = trace (seaInverse 1 u * ((mixture volume (fermiVec 1) fun z => u z * v z - v z - (u z - 1)) * seaInverse 1 v) - (1 - seaInverse 1 u - (seaInverse 1 v - seaInverse 1 u * seaInverse 1 v)))
  exact congrArg _ (by abel)

theorem sharedPair_comm : sharedPair u v = sharedPair v u := by
  simp only [sharedPair_eq, hu, hv, mul_comm (u _ - 1), pairing_comm (seaInverse 1 u _),
    (isHS_one_sub_seaInverse hu).trace_mul_comm (isHS_one_sub_seaInverse hv)]

theorem sharedPair_conj :
    sharedPair (fun z => conj (u z)) (fun z => conj (v z)) = conj (sharedPair u v) := by
  rw [sharedPair_comm hu hv]
  --> ⊢ … = (starRingEnd ℂ) (sharedPair v u)
  simp only [sharedPair, conj_hsInner, Complex.conj_conj]

/-- The amplitude is invariant under rigid motions. -/
theorem sharedPair_motion (g : RigidMotion) :
    sharedPair (fun z => u (g.symm z)) (fun z => v (g.symm z)) = sharedPair u v := by
  have hA := (isHS_amplitude hu.conjugate).star
  --> hA : IsHS (star (amplitude 1 fun x => (starRingEnd ℂ) (u x)))
  have hB := isHS_amplitude hv.1
  --> hB : IsHS (amplitude 1 v)
  have e : transport g.symm * transport g = 1 :=
    ContinuousLinearMap.ext (transport_transport_symm · g.symm)
  rw [sharedPair, hsInner,
    ← ((isTransported_amplitude g (isWeakKick_conj hu)).adjoint.mul
      (isTransported_amplitude g hv)).eq,
    ← mul_assoc, mul_assoc (transport g * _), (hA.mul_left _).trace_mul_comm (hB.mul_right _),
    mul_assoc, ← mul_assoc (transport _), e, one_mul, hB.trace_mul_comm hA, sharedPair, hsInner]

/-- Two kicks share a pair only as far as they are in contact. -/
theorem norm_sharedPair_le (hR : ‖seaInverse 1 u‖ ≤ 2) (hS : ‖seaInverse 1 v‖ ≤ 2) :
    ‖sharedPair u v‖ ≤ kickContact (4 * ν) 81 u v := by
  rw [sharedPair_eq hu hv, kickContact, ← integral_const_mul]
  --> ⊢ ‖(∫ (z : Space), (u z - 1) * (v z - 1) * pairing ((seaInverse 1 v) (fermiVec 1 z)) ((seaInverse 1 u) (fermiVec 1 z))) - trace ((1 - seaInverse 1 u) * (1 - seaInverse 1 v))‖ ≤ (∫ (a : Space), 4 * ν * (‖u a - 1‖ * ‖v a - 1‖)) + 81 * ∫ (z : Space), convFermiSq 1 (fun x => ‖u x - 1‖) z * ‖v z - 1‖
  refine norm_sub_le_of_le (norm_integral_le_of_norm_le
    ((hu.integrable.norm.mul_of_top_left hv.memLp_sub_one.norm).const_mul _)
    (.of_forall fun z => ?_)) ?_
  --> z : Space  ⊢ ‖…‖ ≤ 4 * ν * (‖u z - 1‖ * ‖v z - 1‖)
  · have dressed {R : Orbital →L[ℂ] Orbital} (h : ‖R‖ ≤ 2) :=
      R.le_of_opNorm_le_of_le h (norm_fermiVec_eq z).le
    --> dressed : ∀ {R : Orbital →L[ℂ] Orbital}, ‖R‖ ≤ 2 → ‖R (fermiVec 1 z)‖ ≤ 2 * √ν
    grw [norm_mul, norm_mul, norm_pairing_le (dressed hS) (dressed hR), mul_mul_mul_comm 2,
      Real.mul_self_sqrt ν_pos.le]
    --> ⊢ ‖u z - 1‖ * ‖v z - 1‖ * (2 * 2 * ν) ≤ 4 * ν * (‖u z - 1‖ * ‖v z - 1‖)
    exact le_of_eq (by ring)
  --> ⊢ ‖trace ((1 - seaInverse 1 u) * (1 - seaInverse 1 v))‖ ≤ 81 * ∫ (z : Space), convFermiSq 1 (fun x => ‖u x - 1‖) z * ‖v z - 1‖
  obtain ⟨A, M, hA, hM, square, e⟩ := exists_scattering hu hR
  --> A M : Orbital →L[ℂ] Orbital;  hA : IsHS A;  hM : ‖M‖ ≤ 1 + 4 * 2
  --> square : A * star A = mixture volume (fermiVec 1) fun x => ↑‖u x - 1‖
  --> e : 1 - seaInverse 1 u = A * M * star A
  obtain ⟨B, N, hB, hN, square', e'⟩ := exists_scattering hv hS
  -- The two holes go from one kick to the other and back.
  --> B N : Orbital →L[ℂ] Orbital;  hB : IsHS B;  hN : ‖N‖ ≤ 1 + 4 * 2
  --> square' : B * star B = mixture volume (fermiVec 1) fun x => ↑‖v x - 1‖
  --> e' : 1 - seaInverse 1 v = B * N * star B
  have link := (hB.mul_left (star A)).hsLe
  --> link : HSLe (star A * B) (hsNorm (star A * B))
  have total : hsNorm (star A * B) ^ 2 = ∫ z, convFermiSq 1 (‖u · - 1‖) z * ‖v z - 1‖ := by
    rw [← Complex.ofReal_inj, hsNorm_star_mul_sq hA hB, square, square',
      hsInner_mixture_eq_convFermiSq hu.integrable.norm hv.integrable.norm]
  have cyclic : trace ((1 - seaInverse 1 u) * (1 - seaInverse 1 v)) =
      trace (M * (star A * B) * (N * star (star A * B))) := by
    simpa only [e, e', mul_assoc, star_mul, star_star] using
      hA.trace_mul_comm (hB.star.mul_left (M * (star A * B) * N))
  have h₁ := link.mul_left hM
  --> h₁ : HSLe (M * (star A * B)) ((1 + 4 * 2) * hsNorm (star A * B))
  have h₂ := link.star.mul_left hN
  --> h₂ : HSLe (N * star (star A * B)) ((1 + 4 * 2) * hsNorm (star A * B))
  rw [cyclic, ← total]
  --> ⊢ ‖trace (M * (star A * B) * (N * star (star A * B)))‖ ≤ 81 * hsNorm (star A * B) ^ 2
  exact ((h₁.isHS.norm_trace_mul_le h₂.isHS).trans
    (mul_le_mul h₁.le h₂.le (hsNorm_nonneg _) h₁.nonneg)).trans_eq (by ring)

end

end Jellium.Sharp

end Jellium.Upper.Sharp.SharedPair

section Jellium.Upper.Sharp.Symmetry

/-!
# The symmetries of the correlation

We may exchange the two dipoles, move both rigidly, or reverse both and conjugate. The same holds
for the terms with shared pairs, and so for the remainder.
-/

open MeasureTheory Finset Jellium.Math Jellium.Kick Jellium.Growth Jellium.Dipoles
open scoped Shortcuts ComplexConjugate

namespace Jellium.Sharp

theorem dipoleKick_swap (f : Space → ℝ) (A : Dipole) :
    dipoleKick f A.swap = fun z => conj (dipoleKick f A z) := by
  ext; /-> x✝ : Space  ⊢ dipoleKick f (Prod.swap A) x✝ = (starRingEnd ℂ) (dipoleKick f A x✝) -/ simp only [dipoleKick, conj_cis, neg_sub, Prod.fst_swap, Prod.snd_swap]

namespace IsPhase

variable {f : Space → ℝ} (h : IsPhase f)
include h

theorem central : IsCentral f := ⟨h.schwartz.integrable.re, h.radial⟩

theorem isKick (A : Dipole) : IsKick (dipoleKick f A) := isKick_dipoleKick h.central.1 A

theorem exists_schwartzMap : ∃ g : SchwartzMap Space ℝ, ⇑g = f :=
  h.schwartz.elim fun g e => ⟨g.postcompCLM Complex.reCLM, by ext; /-> x✝ : Space  ⊢ ((SchwartzMap.postcompCLM Complex.reCLM) g) x✝ = f x✝ -/ simp [e]⟩

end IsPhase

theorem IsSymmetric.sub {Γ Γ' : Dipole → Dipole → ℂ} (h : IsSymmetric Γ) (h' : IsSymmetric Γ') :
    IsSymmetric fun A B => Γ A B - Γ' A B :=
  ⟨fun A B => by rw [h.comm, h'.comm], fun g A B => by rw [h.motion, h'.motion],
    fun A B => by rw [h.swap, h'.swap, map_sub]⟩

variable {J : ℕ → Space → ℝ} (hJ : ∀ s, IsPhase (J s)) (g : RigidMotion) (A B : Dipole)
include hJ

theorem isPhase_bySpins (σ τ : Bool) : IsPhase (bySpins J σ τ) := hJ _

/-- Smooth and rapidly decreasing phases are admissible. -/
theorem isJastrow_bySpins : IsJastrow (bySpins J) := by
  choose f e using fun σ τ => (isPhase_bySpins hJ σ τ).exists_schwartzMap
  --> f : Bool → Bool → SchwartzMap Space ℝ;  e : ∀ (σ τ : Bool), ⇑(f σ τ) = bySpins J σ τ
  have bounded (f : SchwartzMap Space ℝ) : ∃ C, ∀ r, |f r| ≤ C := ⟨_, f.norm_le_seminorm ℝ⟩
  let f' (σ τ) (k : Fin 3) := LineDeriv.lineDerivOp (EuclideanSpace.single k (1 : ℝ)) (f σ τ)
  exact ⟨⟨fun σ τ => e σ τ ▸ (f σ τ).smooth _, fun σ τ r => (hJ _).radial _ _ (norm_neg r),
      fun σ τ => by simp only [bySpins, eq_comm]⟩,
    fun σ τ => (hJ _).central.1, fun σ τ => e σ τ ▸ bounded _,
    fun σ τ k => e σ τ ▸ (f' σ τ k).integrable, fun σ τ k => e σ τ ▸ bounded (f' σ τ k)⟩

/-- The state is homogeneous and isotropic. -/
theorem correlation_motion :
    coherence J (g A.1, g A.2) = coherence J A ∧
    correlation J (g A.1, g A.2) (g B.1, g B.2) = correlation J A B := by
  have h := isPhase_bySpins hJ
  --> h : ∀ (σ τ : Bool), IsPhase (bySpins J σ τ)
  have cons {k} (x) (v : Fin k → Space) :
      (g.symm <| Matrix.vecCons x v ·) = Matrix.vecCons (g.symm x) (g.symm <| v ·) :=
    Fin.comp_cons _ _ _
  simp only [coherence, correlation, kickedConnected, kickedGamma₁, kickedGamma₂, seaDet, cons,
    (h _ _).central.motion, (h _ _).central.kick_motion, g.symm_apply_apply, and_self,
    seaMoment_comp_motion _ ((h _ _).isKick _).integrable, Matrix.empty_eq fun _ => g.symm _,
    seaMoment_comp_motion _ (((h _ _).isKick _).mul ((h _ _).isKick _)).integrable]

/-- The density matrices are Hermitian. -/
theorem correlation_swap :
    coherence J A.swap = conj (coherence J A) ∧
    correlation J A.swap B.swap = conj (correlation J A B) := by
  have hu (σ τ) := (isPhase_bySpins hJ σ τ).isKick
  --> hu : ∀ (σ τ : Bool) (A : Dipole), IsKick (dipoleKick (bySpins J σ τ) A)
  have huv (σ τ σ' τ') := (hu σ τ A).mul (hu σ' τ' B)
  --> huv : ∀ (σ τ σ' τ' : Bool), IsKick fun x => dipoleKick (bySpins J σ τ) A x * dipoleKick (bySpins J σ' τ') B x
  have moment {u k} (x y : Fin k → Space) (hu : IsKick u) :
      conj (seaMoment 1 u x y) = seaMoment 1 (fun z => conj (u z)) y x := by rw [hu.seaMoment_conj]
  simp only [coherence, correlation, kickedConnected, kickedGamma₁, kickedGamma₂, dipoleKick_swap,
    seaDet, moment, hu, huv, Prod.fst_swap, Prod.snd_swap, map_sum, map_div₀, map_mul, map_sub,
    map_pow, Complex.conj_ofReal, conj_cis, neg_sub, apply_ite (starRingEnd ℂ), and_self]

/-- The correlation is symmetric in the dipoles, invariant under rigid motions, and Hermitian. -/
theorem isSymmetric_correlation : IsSymmetric (correlation J) := by
  refine ⟨fun A B => ?_, fun g A B => (correlation_motion hJ g A B).2,
    fun A B => (correlation_swap hJ A B).2⟩
  --> A B : Dipole  ⊢ correlation J A B = correlation J B A
  have comm (σ τ) := (isPhase_bySpins hJ σ τ).central.comm
  --> comm : ∀ (σ τ : Bool) (x y : Space), bySpins J σ τ (x - y) = bySpins J σ τ (y - x)
  have minor (u) :
      seaMoment 1 u ![B.1, A.1] ![B.2, A.2] = seaMoment 1 u ![A.1, B.1] ![A.2, B.2] := by
    simp only [seaMoment, frameMoment, minorDet, Matrix.cons_val_zero, Matrix.cons_val_succ]
    rw [add_right_comm, sub_sub_sub_comm]
  simp only [correlation, kickedConnected, kickedGamma₁, kickedGamma₂, minor, comm _ _ A.1,
    comm _ _ A.2, mul_comm (dipoleKick _ B _)]
  simp (disch := decide) only [bySpins, Fintype.sum_bool, ite_eq_left, ite_eq_right]
  ring

theorem isMild_motion : IsMild J (g A.1, g A.2) ↔ IsMild J A := by
  have key (g : RigidMotion) (A) (h : IsMild J A) : IsMild J (g A.1, g A.2) := fun s hs =>
    (hJ s).central.kick_motion g A ▸
      (isTransported_excitation g ((hJ s).isKick A).memLp).norm_le (h s hs)
  exact ⟨fun h => by simpa using key g.symm _ h, key g A⟩

theorem isMild_swap : IsMild J A.swap ↔ IsMild J A :=
  have key (A) (h : IsMild J A) : IsMild J A.swap := fun s hs =>
    dipoleKick_swap _ A ▸ norm_excitation_conj_le ((hJ s).isKick A) (h s hs)
  ⟨key _, key A⟩

/-- For a mild dipole, `T` has an inverse of norm at most 2 in either sea. -/
theorem IsMild.weak {A : Dipole} (h : IsMild J A) {s : ℕ} (hs : s ∈ range 2) :
    IsWeakKick 1 (dipoleKick (J s) A) ∧ ‖seaInverse 1 (dipoleKick (J s) A)‖ ≤ 2 :=
  isWeakKick_of_le ((hJ s).isKick A) (h s (mem_range.1 hs))

/-- `throughSeas J f` has the symmetries of a density matrix, if its amplitude `f` has them. -/
theorem isSymmetric_throughSeas {f : (Space → ℂ) → (Space → ℂ) → ℂ}
    (hf : ∀ {u v}, IsWeakKick 1 u → IsWeakKick 1 v →
      f u v = f v u ∧
      (∀ g : RigidMotion, f (fun z => u (g.symm z)) (fun z => v (g.symm z)) = f u v) ∧
      f (fun z => conj (u z)) (fun z => conj (v z)) = conj (f u v)) :
    IsSymmetric (throughSeas J f) := by
  refine ⟨fun A B => ?_, fun g A B => ?_, fun A B => ?_⟩ <;>
    by_cases h : IsMild J A ∧ IsMild J B <;>
    simp only [throughSeas, isMild_motion hJ, isMild_swap hJ, and_comm (a := IsMild J B), h,
      and_self, ite_true, ite_false, map_zero, map_mul, map_sum]
  --> A B : Dipole;  h : IsMild J A ∧ IsMild J B
  --> ⊢ coherence J A * coherence J B * ∑ s ∈ range 2, ∑ t ∈ range 2, f (dipoleKick (J s) A) (dipoleKick (J t) B) = coherence J B * coherence J A * ∑ s ∈ range 2, ∑ t ∈ range 2, f (dipoleKick (J s) B) (dipoleKick (J t) A)
  · rw [mul_comm (coherence J A), sum_comm]
    --> ⊢ coherence J B * coherence J A * ∑ y ∈ range 2, ∑ x ∈ range 2, f (dipoleKick (J x) A) (dipoleKick (J y) B) = …
    congr! 3 with t ht s hs
    --> t : ℕ;  ht : t ∈ range 2;  s : ℕ;  hs : s ∈ range 2
    --> ⊢ f (dipoleKick (J s) A) (dipoleKick (J t) B) = f (dipoleKick (J t) B) (dipoleKick (J s) A)
    exact (hf (h.1.weak hJ hs).1 (h.2.weak hJ ht).1).1
  --> g : RigidMotion;  A B : Dipole;  h : IsMild J A ∧ IsMild J B
  --> ⊢ coherence J (g A.1, g A.2) * coherence J (g B.1, g B.2) * ∑ s ∈ range 2, ∑ t ∈ range 2, f (dipoleKick (J s) (g A.1, g A.2)) (dipoleKick (J t) (g B.1, g B.2)) = coherence J A * coherence J B * ∑ s ∈ range 2, ∑ t ∈ range 2, f (dipoleKick (J s) A) (dipoleKick (J t) B)
  · simp only [(correlation_motion hJ g _ B).1, (hJ _).central.kick_motion]
    --> ⊢ (coherence J A * coherence J B * ∑ x ∈ range 2, ∑ x_1 ∈ range 2, f (fun z => dipoleKick (J x) A ((AffineIsometryEquiv.symm g) z)) fun z => dipoleKick (J x_1) B ((AffineIsometryEquiv.symm g) z)) = …
    congr! 3 with s hs t ht
    --> s : ℕ;  hs : s ∈ range 2;  t : ℕ;  ht : t ∈ range 2
    --> ⊢ (f (fun z => dipoleKick (J s) A ((AffineIsometryEquiv.symm g) z)) fun z => dipoleKick (J t) B ((AffineIsometryEquiv.symm g) z)) = …
    exact (hf (h.1.weak hJ hs).1 (h.2.weak hJ ht).1).2.1 g
  --> A B : Dipole;  h : IsMild J A ∧ IsMild J B
  --> ⊢ coherence J (Prod.swap A) * coherence J (Prod.swap B) * ∑ s ∈ range 2, ∑ t ∈ range 2, f (dipoleKick (J s) (Prod.swap A)) (dipoleKick (J t) (Prod.swap B)) = (starRingEnd ℂ) (coherence J A) * (starRingEnd ℂ) (coherence J B) * ∑ x ∈ range 2, ∑ x_1 ∈ range 2, (starRingEnd ℂ) (f (dipoleKick (J x) A) (dipoleKick (J x_1) B))
  · simp only [(correlation_swap hJ _ B).1, dipoleKick_swap]
    --> ⊢ (… * ∑ x ∈ range 2, ∑ x_1 ∈ range 2, f (fun z => (starRingEnd ℂ) (dipoleKick (J x) A z)) fun z => (starRingEnd ℂ) (dipoleKick (J x_1) B z)) = (starRingEnd ℂ) (coherence J A) * (starRingEnd ℂ) (coherence J B) * …
    congr! 3 with s hs t ht
    --> s : ℕ;  hs : s ∈ range 2;  t : ℕ;  ht : t ∈ range 2
    --> ⊢ (f (fun z => (starRingEnd ℂ) (dipoleKick (J s) A z)) fun z => (starRingEnd ℂ) (dipoleKick (J t) B z)) = (starRingEnd ℂ) (f (dipoleKick (J s) A) (dipoleKick (J t) B))
    exact (hf (h.1.weak hJ hs).1 (h.2.weak hJ ht).1).2.2

theorem isSymmetric_oneBoson : IsSymmetric (oneBoson J) := isSymmetric_throughSeas hJ fun hu hv =>
  ⟨sharedPair_comm hu hv, sharedPair_motion hu hv, sharedPair_conj hu hv⟩

theorem isSymmetric_longRange : IsSymmetric (longRange J) := by
  refine isSymmetric_throughSeas hJ fun {u v} hu hv => ⟨?_, fun g => ?_, ?_⟩
  --> u v : Space → ℂ;  hu : IsWeakKick 1 u;  hv : IsWeakKick 1 v
  --> ⊢ pairSeries u v * (1 - sharedPair u v) = pairSeries v u * (1 - sharedPair v u)
  · simp only [sharedPair_comm hu hv, pairSeries, mul_comm]
  --> u v : Space → ℂ;  hu : IsWeakKick 1 u;  hv : IsWeakKick 1 v;  g : RigidMotion
  --> ⊢ (pairSeries (fun z => u ((AffineIsometryEquiv.symm g) z)) fun z => v ((AffineIsometryEquiv.symm g) z)) * (1 - sharedPair (fun z => u ((AffineIsometryEquiv.symm g) z)) fun z => v ((AffineIsometryEquiv.symm g) z)) = pairSeries u v * (1 - sharedPair u v)
  · simp only [sharedPair_motion hu hv, pairSeries, seaDet, seaMoment_comp_motion _ hu.integrable,
      seaMoment_comp_motion _ hv.integrable, seaMoment_comp_motion _ (hu.1.mul hv.1).integrable,
      Matrix.empty_eq fun _ => g.symm _]
  --> u v : Space → ℂ;  hu : IsWeakKick 1 u;  hv : IsWeakKick 1 v
  --> ⊢ (pairSeries (fun z => (starRingEnd ℂ) (u z)) fun z => (starRingEnd ℂ) (v z)) * (1 - sharedPair (fun z => (starRingEnd ℂ) (u z)) fun z => (starRingEnd ℂ) (v z)) = (starRingEnd ℂ) (pairSeries u v * (1 - sharedPair u v))
  · simp only [sharedPair_conj hu hv, pairSeries, map_mul, map_sub, map_div₀, map_one,
      ← (hu.1.mul hv.1).seaDet_conj, hu.seaDet_conj, hv.seaDet_conj]

theorem isSymmetric_remainder : IsSymmetric (remainder J) :=
  (isSymmetric_correlation hJ).sub (isSymmetric_longRange hJ)

end Jellium.Sharp

end Jellium.Upper.Sharp.Symmetry

section Jellium.Upper.Sharp.Clusters

/-!
# The correlations of two dipoles are integrable

This is needed only qualitatively, to exchange integrals. For the whole correlation it comes with
the thermodynamic limit. Shared pairs are bounded by convolutions of integrable functions.

The results say that `correlation`, `oneBoson`, `longRange` and `remainder` each satisfy
`IsCorrelation`: they are measurable, bounded, invariant under translations, and integrable in the
distance.
-/

open MeasureTheory Finset Jellium.Math Jellium.Kick Jellium.Growth Jellium.Dipoles
open scoped Shortcuts ComplexConjugate

namespace Jellium.Sharp

variable {f : Space → ℝ} {Γ : Dipole → Dipole → ℂ} {J : ℕ → Space → ℝ}
  {F : (Space → ℂ) → (Space → ℂ) → ℂ}

/-- `b` is bounded, and so is its integral over the position of the first dipole. -/
def IsShort (b : Dipole → Dipole → ℝ) : Prop :=
  ∃ C, ∀ A B, b A B ≤ C ∧ IntegralLe (fun r => b ((r, r) + A) B) C

namespace IsShort

variable {b b' : Dipole → Dipole → ℝ} {c : ℝ}

theorem mono : IsShort b → (∀ A B, b' A B ≤ b A B) → IsShort b' :=
  fun ⟨C, h⟩ le => ⟨C, fun A B => ⟨(le A B).trans (h A B).1, (h A B).2.of_le fun _ => le _ _⟩⟩

theorem add : IsShort b → IsShort b' → IsShort fun A B => b A B + b' A B :=
  fun ⟨_, h⟩ ⟨_, h'⟩ => ⟨_, fun A B => ⟨add_le_add (h A B).1 (h' A B).1, (h A B).2.add (h' A B).2⟩⟩

theorem const_mul : IsShort b → 0 ≤ c → IsShort fun A B => c * b A B := fun ⟨_, h⟩ hc =>
  ⟨_, fun A B => ⟨mul_le_mul_of_nonneg_left (h A B).1 hc, (h A B).2.const_mul hc⟩⟩

theorem sum {ι : Type} {s : Finset ι} {b : ι → Dipole → Dipole → ℝ} (h : ∀ i ∈ s, IsShort (b i)) :
    IsShort fun A B => ∑ i ∈ s, b i A B := by
  simpa only [sum_fn] using s.sum_induction b IsShort (fun _ _ => add)
    ⟨0, fun _ _ => ⟨le_rfl, .of_eq (integrable_zero ..) (integral_zero ..)⟩⟩ h

/-- A symmetric and measurable function with a short range is a correlation. -/
theorem isCorrelation (h : IsShort (‖Γ · ·‖)) (hs : IsSymmetric Γ)
    (hm : Measurable fun p : Dipole × Dipole => Γ p.1 p.2) : IsCorrelation Γ := by
  obtain ⟨C, h⟩ := h
  --> C : ℝ
  --> h : ∀ (A B : Dipole), (fun x1 x2 => ‖Γ x1 x2‖) A B ≤ C ∧ IntegralLe (fun r => (fun x1 x2 => ‖Γ x1 x2‖) ((r, r) + A) B) C
  refine ⟨⟨hm, C, fun _ => (h _ _).1⟩, fun a => hs.motion (.constVAdd ℝ Space a), C, fun B A => ?_⟩
  --> B : Dipole;  A : Space × Space
  --> ⊢ Integrable (fun r => (fun x => Γ x B) ((r, r) + A)) volume ∧ ∫ (r : Space), ‖(fun x => Γ x B) ((r, r) + A)‖ ≤ C
  have hm : Measurable fun r : Space => Γ ((r, r) + A) B := by fun_prop
  exact ⟨(integrable_norm_iff hm.aestronglyMeasurable).1
      ((h A B).2.integrable hm.norm fun _ => norm_nonneg _),
    (h A B).2.integral_le fun _ => norm_nonneg _⟩

end IsShort

namespace IsPhase

variable (h : IsPhase f)
include h

/-- The `L¹` norm of `u - 1` is bounded, however long the dipole is. -/
theorem exists_integral_le : ∃ L, ∀ A, ∫ z, ‖dipoleKick f A z - 1‖ ≤ L :=
  have one := (IntegralLe.of_eq h.central.1.abs rfl).comp_sub
  ⟨_, fun A => (((one A.1).add (one A.2)).of_le (norm_dipoleKick_sub_one_le f A)).integral_le
    fun _ => norm_nonneg _⟩

/-- The overlap of a kick with an integrable function is integrable in their distance. -/
theorem isShort {w : Dipole → Space → ℝ} {M : ℝ} (hi : ∀ B, Integrable (w B))
    (h₀ : ∀ B z, 0 ≤ w B z) (hM : ∀ B, ∫ z, w B z ≤ M) :
    IsShort fun A B => ∫ z, w B z * ‖dipoleKick f A z - 1‖ := by
  obtain ⟨L, hL⟩ := h.exists_integral_le
  --> L : ℝ;  hL : ∀ (A : Dipole), ∫ (z : Space), ‖dipoleKick f A z - 1‖ ≤ L
  refine ⟨max (M * 2) (M * L), fun A B => ⟨le_max_of_le_left ?_, ?_⟩⟩
  --> A B : Dipole  ⊢ (fun A B => ∫ (z : Space), w B z * ‖dipoleKick f A z - 1‖) A B ≤ M * 2
  · grw [← hM B, ← integral_mul_const]
    --> ⊢ (fun A B => ∫ (z : Space), w B z * ‖dipoleKick f A z - 1‖) A B ≤ ∫ (a : Space), w B a * 2
    exact integral_mono_of_nonneg (.of_forall fun _ => mul_nonneg (h₀ _ _) (norm_nonneg _))
      ((hi B).mul_const _) (.of_forall fun z =>
        mul_le_mul_of_nonneg_left (norm_kick_sub_one_le (h.isKick A) z) (h₀ _ _))
  --> A B : Dipole  ⊢ IntegralLe (fun r => (fun A B => …) ((r, r) + A) B) (max (M * 2) (M * L))
  · refine (((integral_convolve (hi B) (h.isKick A).integrable.norm).elim IntegralLe.of_eq).mono
      (le_max_of_le_right (mul_le_mul (hM B) (hL A) (by positivity)
        ((integral_nonneg (h₀ B)).trans (hM B))))).of_le fun r => le_of_eq ?_
    --> r : Space  ⊢ … = ∫ (z : Space), w B z * ‖dipoleKick f A (z - r) - 1‖
    simp only [dipoleKick, Prod.fst_add, Prod.snd_add, sub_sub]

/-- The kick is continuous in the ends of its dipole, uniformly in space. -/
theorem continuous_mulOp : Continuous fun A => mulOp (dipoleKick f A) := by
  obtain ⟨g, rfl⟩ := h.exists_schwartzMap
  --> g : SchwartzMap Space ℝ;  h : IsPhase ⇑g  ⊢ Continuous fun A => mulOp (dipoleKick (⇑g) A)
  obtain ⟨K, hK⟩ : ∃ K, LipschitzWith K g :=
    ⟨⟨_, apply_nonneg _ _⟩, lipschitzWith_of_nnnorm_fderiv_le g.differentiable
      ((SchwartzMap.fderivCLM ℝ _ _ g).norm_le_seminorm ℝ)⟩
  refine (LipschitzWith.of_dist_le' (K := K + K) fun A B => ?_).continuous
  --> A B : Dipole  ⊢ dist (mulOp (dipoleKick (⇑g) A)) (mulOp (dipoleKick (⇑g) B)) ≤ (↑K + ↑K) * dist A B
  rw [dist_eq_norm, ← mulOp_sub (h.isKick A).memLp (h.isKick B).memLp]
  --> ⊢ ‖mulOp fun x => dipoleKick (⇑g) A x - dipoleKick (⇑g) B x‖ ≤ (↑K + ↑K) * dist A B
  refine norm_mulOp_le ((h.isKick A).memLp.sub (h.isKick B).memLp) fun z => ?_
  --> z : Space  ⊢ ‖(dipoleKick (⇑g) A - dipoleKick (⇑g) B) z‖ ≤ (↑K + ↑K) * dist A B
  have key (a b) : ‖cis a - cis b‖ ≤ dist a b := by
    conv_lhs => rw [← sub_add_cancel a b, cis_add, ← sub_one_mul, norm_mul, norm_cis, mul_one]
    --> ⊢ ‖cis (a - b) - 1‖ ≤ dist a b
    exact norm_cis_sub_one_le _
  refine (key _ _).trans ?_
  --> ⊢ dist (g (z - A.1) - g (z - A.2)) (g (z - B.1) - g (z - B.2)) ≤ (↑K + ↑K) * dist A B
  grw [dist_sub_sub_le, hK.dist_le_mul, hK.dist_le_mul, dist_sub_left, dist_sub_left, add_mul]
  --> ⊢ ↑K * dist A.1 B.1 + ↑K * dist A.2 B.2 ≤ ↑K * dist A B + ↑K * dist A B
  gcongr
  --> ⊢ dist A.1 B.1 ≤ dist A B
  exacts [le_max_left .., le_max_right ..]

end IsPhase

variable (hJ : ∀ s, IsPhase (J s))
include hJ

/-! ### The short range of each term -/

theorem exists_isClustered_bySpins (σ τ : Bool) :
    ∃ C, IsClustered volume C (kickedConnected (fun _ => 1) (bySpins J) σ τ) :=
  have ⟨_, _, h⟩ := exists_isPolarisation_one
  h.exists_isClustered (isJastrow_bySpins hJ) σ τ

theorem isShort_correlation : IsShort (‖correlation J · ·‖) := by
  have short (τ) (_ : τ ∈ univ) : IsShort (‖kickedConnected (fun _ => 1) (bySpins J) true τ · ·‖) :=
    (exists_isClustered_bySpins hJ true τ).imp fun C h (x, y) B => ⟨h.norm_le _ _, by
      --> τ : Bool;  x✝¹ : τ ∈ univ;  C : ℝ
      --> h : IsClustered volume C (kickedConnected (fun x => 1) (bySpins J) true τ);  x✝ B : Dipole
      --> x y : Space
      --> ⊢ IntegralLe (fun r => (fun x1 x2 => ‖kickedConnected (fun x => 1) (bySpins J) true τ x1 x2‖) ((r, r) + (x, y)) B) C
      simpa only [sub_neg_eq_add, Prod.mk_add_mk] using
        (IntegralLe.of_eq (h.integral_le (-x, -y) B).1.norm rfl).mono (h.integral_le _ _).2⟩
  --> short : ∀ τ ∈ univ, IsShort fun x1 x2 => ‖kickedConnected (fun x => 1) (bySpins J) true τ x1 x2‖
  refine ((IsShort.sum short).const_mul (norm_nonneg (ν ^ 2 : ℂ)⁻¹)).mono fun A B => ?_
  --> A B : Dipole
  --> ⊢ ‖correlation J A B‖ ≤ ‖(↑ν ^ 2)⁻¹‖ * ∑ i, ‖kickedConnected (fun x => 1) (bySpins J) true i A B‖
  rw [correlation, div_eq_inv_mul]
  --> ⊢ ‖(↑ν ^ 2)⁻¹ * ∑ τ, kickedConnected (fun x => 1) (bySpins J) true τ A B‖ ≤ …
  exact norm_mul_le_of_le le_rfl (norm_sum_le _ _)

/-- The correlation is bounded, and integrable in the distance. -/
theorem isCorrelation_correlation : IsCorrelation (correlation J) :=
  (isShort_correlation hJ).isCorrelation (isSymmetric_correlation hJ) (.div_const
    (measurable_fun_sum _ fun τ _ =>
      (exists_isClustered_bySpins hJ true τ).choose_spec.measurable) _)

theorem norm_coherence_le (A : Dipole) : ‖coherence J A‖ ≤ 1 := by
  rw [coherence, norm_div, Complex.norm_of_nonneg ν_pos.le, div_le_one ν_pos]
  --> ⊢ ‖kickedGamma₁ (fun x => 1) (bySpins J) true A‖ ≤ ν
  exact (norm_mul_le_of_le (((hJ _).isKick A).norm_seaMoment_le 1 _ _)
    ((hJ _).isKick A).norm_seaDet_le_one).trans_eq (by rw [pow_one, mul_one])

/-- The one-body density matrix is an entry times the determinants of the two seas. -/
theorem IsMild.coherence_eq {A : Dipole} (h : IsMild J A) :
    coherence J A =
      ownEntry J A * (seaDet 1 (dipoleKick (J 0) A) * seaDet 1 (dipoleKick (J 1) A)) := by
  rw [coherence, div_eq_iff (mod_cast ν_pos.ne')]
  --> ⊢ kickedGamma₁ (fun x => 1) (bySpins J) true A = … * ↑ν
  simp [kickedGamma₁, bySpins, ownEntry, seaMoment_eq_det_green (h.weak hJ (s := 0) (by simp)).1]
  --> ⊢ seaDet 1 (dipoleKick (J 0) A) * (↑(fermiKernel 1 0) * green (dipoleKick (J 0) A) A.1 A.2) * seaDet 1 (dipoleKick (J 1) A) = green (dipoleKick (J 0) A) A.1 A.2 * … * ↑ν
  ring

theorem isShort_kickContact (s t : ℕ) {a b : ℝ} (ha : 0 ≤ a) (hb : 0 ≤ b) :
    IsShort fun A B => kickContact a b (dipoleKick (J t) B) (dipoleKick (J s) A) := by
  obtain ⟨L, hL⟩ := (hJ t).exists_integral_le
  --> L : ℝ;  hL : ∀ (A : Dipole), ∫ (z : Space), ‖dipoleKick (J t) A z - 1‖ ≤ L
  have hi (B) := ((hJ t).isKick B).integrable.norm
  --> hi : ∀ (B : Dipole), Integrable (fun a => ‖dipoleKick (J t) B a - 1‖) volume
  have spreads (B) := integral_convolve (hi B) (integrable_fermiKernel_sq 1)
  --> spreads : ∀ (B : Dipole), Integrable (fun r => ∫ (z : Space), ‖dipoleKick (J t) B z - 1‖ * fermiKernel 1 (z - r) ^ 2) volume ∧ ∫ (r : Space) (z : Space), ‖dipoleKick (J t) B z - 1‖ * fermiKernel 1 (z - r) ^ 2 = (∫ (z : Space), ‖dipoleKick (J t) B z - 1‖) * ∫ (z : Space), fermiKernel 1 z ^ 2
  exact (((hJ s).isShort hi (fun _ _ => norm_nonneg _) hL).const_mul ha).add
    (((hJ s).isShort (fun B => (spreads B).1) (fun _ _ => by positivity) fun B =>
      (spreads B).2.trans_le (mul_le_mul_of_nonneg_right (hL B) (by positivity))).const_mul hb)

/-- A term is integrable if it needs the kicks to be in contact. -/
theorem isShort_throughSeas
    (h : ∀ s ∈ range 2, ∀ t ∈ range 2, ∃ a ≥ 0, ∃ b ≥ 0, ∃ c ≥ 0, ∀ A B, IsMild J A → IsMild J B →
      ‖coherence J A * coherence J B * F (dipoleKick (J s) A) (dipoleKick (J t) B)‖ ≤
        c * kickContact a b (dipoleKick (J t) B) (dipoleKick (J s) A)) :
    IsShort (‖throughSeas J F · ·‖) := by
  choose! a ha b hb c hc le using h
  --> a : ℕ → ℕ → ℝ;  ha : ∀ s ∈ range 2, ∀ t ∈ range 2, a s t ≥ 0;  b : ℕ → ℕ → ℝ
  --> hb : ∀ s ∈ range 2, ∀ t ∈ range 2, b s t ≥ 0;  c : ℕ → ℕ → ℝ
  --> hc : ∀ s ∈ range 2, ∀ t ∈ range 2, c s t ≥ 0
  --> le : ∀ s ∈ range 2, ∀ t ∈ range 2, ∀ (A B : Dipole), IsMild J A → IsMild J B → ‖coherence J A * coherence J B * F (dipoleKick (J s) A) (dipoleKick (J t) B)‖ ≤ c s t * kickContact (a s t) (b s t) (dipoleKick (J t) B) (dipoleKick (J s) A)
  refine (IsShort.sum fun s hs => .sum fun t ht =>
    (isShort_kickContact hJ s t (ha s hs t ht) (hb s hs t ht)).const_mul (hc s hs t ht)).mono
    fun A B => ?_
  --> A B : Dipole
  --> ⊢ ‖throughSeas J F A B‖ ≤ ∑ i ∈ range 2, ∑ i_1 ∈ range 2, c i i_1 * kickContact (a i i_1) (b i i_1) (dipoleKick (J i_1) B) (dipoleKick (J i) A)
  simp only [throughSeas, mul_sum]
  --> ⊢ ‖if IsMild J A ∧ IsMild J B then ∑ x ∈ range 2, ∑ i ∈ range 2, coherence J A * coherence J B * F (dipoleKick (J x) A) (dipoleKick (J i) B) else 0‖ ≤ …
  split_ifs with h
  --> h : IsMild J A ∧ IsMild J B
  --> ⊢ ‖∑ x ∈ range 2, ∑ i ∈ range 2, coherence J A * coherence J B * F (dipoleKick (J x) A) (dipoleKick (J i) B)‖ ≤ ∑ i ∈ range 2, ∑ i_1 ∈ range 2, c i i_1 * kickContact (a i i_1) (b i i_1) (dipoleKick (J i_1) B) (dipoleKick (J i) A)
  · exact norm_sum_le_of_le _ fun s hs => norm_sum_le_of_le _ fun t ht => le s hs t ht A B h.1 h.2
  --> h : ¬(IsMild J A ∧ IsMild J B)
  --> ⊢ ‖0‖ ≤ ∑ i ∈ range 2, ∑ i_1 ∈ range 2, c i i_1 * kickContact (a i i_1) (b i i_1) (dipoleKick (J i_1) B) (dipoleKick (J i) A)
  refine norm_zero.trans_le (sum_nonneg fun s hs => sum_nonneg fun t ht => ?_)
  --> s : ℕ;  hs : s ∈ range 2;  t : ℕ;  ht : t ∈ range 2
  --> ⊢ 0 ≤ c s t * kickContact (a s t) (b s t) (dipoleKick (J t) B) (dipoleKick (J s) A)
  obtain ⟨_, _, _⟩ := And.intro (ha s hs t ht) (.intro (hb s hs t ht) (hc s hs t ht) : _ ∧ _)
  --> left✝¹ : a s t ≥ 0;  left✝ : b s t ≥ 0;  right✝ : c s t ≥ 0
  unfold kickContact convFermiSq
  --> ⊢ 0 ≤ c s t * ((a s t * ∫ (z : Space), ‖dipoleKick (J t) B z - 1‖ * ‖dipoleKick (J s) A z - 1‖) + b s t * ∫ (z : Space), (∫ (s : Space), (fun x => ‖dipoleKick (J t) B x - 1‖) s * fermiKernel 1 (s - z) ^ 2) * ‖dipoleKick (J s) A z - 1‖)
  positivity

theorem IsMild.norm_sharedPair_le {A B : Dipole} (hA : IsMild J A) (hB : IsMild J B) {s t : ℕ}
    (hs : s ∈ range 2) (ht : t ∈ range 2) :
    ‖sharedPair (dipoleKick (J s) A) (dipoleKick (J t) B)‖ ≤
      kickContact (4 * ν) 81 (dipoleKick (J t) B) (dipoleKick (J s) A) :=
  have ⟨⟨hu, hR⟩, hv, hS⟩ := And.intro (hA.weak hJ hs) (hB.weak hJ ht)
  sharedPair_comm hv hu ▸ Sharp.norm_sharedPair_le hv hu hS hR

/-- Even the long range of the correlation is integrable. -/
theorem isShort_longRange : IsShort (‖longRange J · ·‖) := by
  refine isShort_throughSeas hJ fun s hs t ht => ?_
  --> s : ℕ;  hs : s ∈ range 2;  t : ℕ;  ht : t ∈ range 2
  --> ⊢ ∃ a ≥ 0, ∃ b ≥ 0, ∃ c ≥ 0, ∀ (A B : Dipole), IsMild J A → IsMild J B → ‖coherence J A * coherence J B * (pairSeries (dipoleKick (J s) A) (dipoleKick (J t) B) * (1 - sharedPair (dipoleKick (J s) A) (dipoleKick (J t) B)))‖ ≤ c * kickContact a b (dipoleKick (J t) B) (dipoleKick (J s) A)
  choose L hL using fun t => (hJ t).exists_integral_le
  --> L : ℕ → ℝ;  hL : ∀ (t : ℕ) (A : Dipole), ∫ (z : Space), ‖dipoleKick (J t) A z - 1‖ ≤ L t
  obtain ⟨a, ha, b, hb, covariance⟩ := exists_norm_covariance_le (max (L s) (L t))
  --> a : ℝ;  ha : a ≥ 0;  b : ℝ;  hb : b ≥ 0
  --> covariance : ∀ {u v : Space → ℂ}, IsKick u → IsKick v → ∫ (z : Space), ‖u z - 1‖ ≤ max (L s) (L t) → ∫ (z : Space), ‖v z - 1‖ ≤ max (L s) (L t) → ‖(seaDet 1 fun z => v z * u z) - seaDet 1 v * seaDet 1 u‖ ≤ kickContact a b u v
  obtain ⟨C, hC⟩ := isShort_kickContact hJ s t (mul_pos four_pos ν_pos).le (Nat.ofNat_nonneg 81)
  -- The single determinants in the denominator of `pairSeries` cancel against those of the
  -- one-body density matrices.
  --> C : ℝ
  --> hC : ∀ (A B : Dipole), (fun A B => kickContact (4 * ν) (OfNat.ofNat 81) (dipoleKick (J t) B) (dipoleKick (J s) A)) A B ≤ C ∧ IntegralLe (fun r => (fun A B => kickContact (4 * ν) (OfNat.ofNat 81) (dipoleKick (J t) B) (dipoleKick (J s) A)) ((r, r) + A) B) C
  have ratio {A s} (h : IsMild J A) (hs : s ∈ range 2) :
      ‖coherence J A / seaDet 1 (dipoleKick (J s) A)‖ ≤ 2 := by
    have entry : ‖ownEntry J A‖ ≤ 1 * (2 * 1) := norm_pairing_le (norm_freeHole _).le
      (ContinuousLinearMap.le_of_opNorm_le_of_le _ (h.weak hJ (by simp)).2 (norm_freeHole _).le)
    have det (s) := ((hJ s).isKick A).norm_seaDet_le_one (kF := 1)
    --> det : ∀ (s : ℕ), ‖seaDet 1 (dipoleKick (J s) A)‖ ≤ 1
    grw [norm_div, div_le_iff₀ (h.weak hJ hs).1.norm_seaDet_pos, h.coherence_eq hJ, norm_mul,
      norm_mul, entry]
    --> ⊢ 1 * (2 * 1) * (‖seaDet 1 (dipoleKick (J 0) A)‖ * ‖seaDet 1 (dipoleKick (J 1) A)‖) ≤ 2 * ‖seaDet 1 (dipoleKick (J s) A)‖
    obtain rfl | rfl : s = 0 ∨ s = 1 := by grind
    --> ⊢ … ≤ 2 * ‖seaDet 1 (dipoleKick (J 0) A)‖
    exacts [by grw [det 1]; simp, by grw [det 0]; /-> hs : 1 ∈ range 2  ⊢ 1 * (2 * 1) * (1 * ‖seaDet 1 (dipoleKick (J 1) A)‖) ≤ 2 * ‖seaDet 1 (dipoleKick (J 1) A)‖ -/ simp]
  refine ⟨a, ha, b, hb, 2 * 2 * (1 + |C|), by positivity, fun A B hA hB => ?_⟩
  -- The factor `1 - K` is bounded, and `D[u v] - D[u] D[v]` needs contact.
  --> A B : Dipole;  hA : IsMild J A;  hB : IsMild J B  ⊢ … ≤ 2 * 2 * (1 + |C|) * …
  have single := (hA.norm_sharedPair_le hJ hB hs ht).trans ((hC A B).1.trans (le_abs_self C))
  --> single : ‖sharedPair (dipoleKick (J s) A) (dipoleKick (J t) B)‖ ≤ |C|
  refine le_of_eq_of_le (congrArg norm ?_) (norm_mul_le_of_le
    (norm_mul_le_of_le
      (norm_mul_le_of_le (ratio hA hs) (ratio hB ht)) (norm_sub_le_of_le norm_one.le single))
    (covariance ((hJ t).isKick B) ((hJ s).isKick A) (le_max_of_le_right (hL t B))
      (le_max_of_le_left (hL s A))))
  --> ⊢ … = coherence J A / seaDet 1 (dipoleKick (J s) A) * (coherence J B / seaDet 1 (dipoleKick (J t) B)) * (1 - sharedPair (dipoleKick (J s) A) (dipoleKick (J t) B)) * ((seaDet 1 fun z => dipoleKick (J s) A z * dipoleKick (J t) B z) - seaDet 1 (dipoleKick (J s) A) * seaDet 1 (dipoleKick (J t) B))
  have := norm_pos_iff.1 (hA.weak hJ hs).1.norm_seaDet_pos
  --> this : seaDet 1 (dipoleKick (J s) A) ≠ 0
  have := norm_pos_iff.1 (hB.weak hJ ht).1.norm_seaDet_pos
  --> this : seaDet 1 (dipoleKick (J t) B) ≠ 0
  rw [pairSeries]; /-> ⊢ coherence J A * coherence J B * ((… / (seaDet 1 (dipoleKick (J s) A) * seaDet 1 (dipoleKick (J t) B)) - 1) * (1 - sharedPair (dipoleKick (J s) A) (dipoleKick (J t) B))) = coherence J A / seaDet 1 (dipoleKick (J s) A) * (coherence J B / seaDet 1 (dipoleKick (J t) B)) * (1 - sharedPair (dipoleKick (J s) A) (dipoleKick (J t) B)) * ((seaDet 1 fun z => dipoleKick (J s) A z * dipoleKick (J t) B z) - …) -/ field_simp

section Measurable

variable {X : Type} [TopologicalSpace X] {a b : X → Dipole} {s t : ℕ} (ha : Continuous a)
include ha

theorem continuous_excitation (s : ℕ) : Continuous fun p => excitation 1 (dipoleKick (J s) (a p)) :=
  (((hJ s).continuous_mulOp.comp ha).mul_const _).const_mul _

theorem continuous_seaInverse (h : ∀ p, IsMild J (a p)) (hs : s ∈ range 2) :
    Continuous fun p => seaInverse 1 (dipoleKick (J s) (a p)) :=
  continuous_iff_continuousAt.2 fun p => ContinuousAt.comp (g := Ring.inverse)
    (NormedRing.inverse_continuousAt ((h p).weak hJ hs).1.isUnit.unit)
    (((((hJ s).continuous_mulOp.comp ha).const_mul _).mul_const _).const_add _).continuousAt

variable [MeasurableSpace X] [BorelSpace X]

theorem measurable_jointDet (hb : Continuous b) (s t : ℕ) :
    Measurable fun p => seaDet 1 fun z => dipoleKick (J s) (a p) z * dipoleKick (J t) (b p) z := by
  have smooth (s) := (contDiff_of_isSchwartz (hJ s).schwartz).continuous
  --> smooth : ∀ (s : ℕ), Continuous (J s)
  refine (isBdd_seaMoment (x := fun _ => ![])
    (fun p => ((hJ s).isKick (a p)).mul ((hJ t).isKick (b p))) ?_ measurable_const).measurable
  --> ⊢ Measurable fun p => dipoleKick (J s) (a p.1) p.2 * dipoleKick (J t) (b p.1) p.2
  unfold dipoleKick
  --> ⊢ Measurable fun p => cis (J s (p.2 - (a p.1).1) - J s (p.2 - (a p.1).2)) * cis (J t (p.2 - (b p.1).1) - J t (p.2 - (b p.1).2))
  exact Continuous.measurable (by fun_prop)

theorem measurable_ownDet (s : ℕ) : Measurable fun p => seaDet 1 (dipoleKick (J s) (a p)) := by
  simpa [dipoleKick_point] using measurable_jointDet hJ ha (continuous_const (y := (0, 0))) s 0

theorem measurable_coherence (h : ∀ p, IsMild J (a p)) : Measurable fun p => coherence J (a p) := by
  have := continuous_seaInverse hJ ha h (s := 0) (by simp)
  --> this : Continuous fun p => seaInverse 1 (dipoleKick (J 0) (a p))
  simp only [(h _).coherence_eq hJ, ownEntry, green, freeHole, smul_pairing, pairing_fermiVec]
  --> ⊢ Measurable fun p => (↑√(fermiKernel 1 0))⁻¹ * inner ℂ (fermiVec 1 (a p).1) ((seaInverse 1 (dipoleKick (J 0) (a p))) ((↑√(fermiKernel 1 0))⁻¹ • fermiVec 1 (a p).2)) * (seaDet 1 (dipoleKick (J 0) (a p)) * seaDet 1 (dipoleKick (J 1) (a p)))
  exact .mul (Continuous.measurable (by fun_prop))
    ((measurable_ownDet hJ ha 0).mul (measurable_ownDet hJ ha 1))

/-- The amplitude of a shared pair is measurable, since a trace is a countable sum of continuous
matrix elements. -/
theorem measurable_sharedPair (hb : Continuous b) (h : ∀ p, IsMild J (a p) ∧ IsMild J (b p))
    (hs : s ∈ range 2) (ht : t ∈ range 2) :
    Measurable fun p => sharedPair (dipoleKick (J s) (a p)) (dipoleKick (J t) (b p)) := by
  have swap := continuous_swap.comp' ha
  --> swap : Continuous fun x => Prod.swap (a x)
  have h₁ := (continuous_excitation hJ swap s).fun_mul
    (continuous_seaInverse hJ swap (fun p => (isMild_swap hJ _).2 (h p).1) hs)
  --> h₁ : Continuous fun i => excitation 1 (dipoleKick (J s) (Prod.swap (a i))) * seaInverse 1 (dipoleKick (J s) (Prod.swap (a i)))
  have h₂ := (continuous_excitation hJ hb t).fun_mul (continuous_seaInverse hJ hb (h · |>.2) ht)
  --> h₂ : Continuous fun i => excitation 1 (dipoleKick (J t) (b i)) * seaInverse 1 (dipoleKick (J t) (b i))
  simp only [sharedPair, ← dipoleKick_swap, hsInner, trace]
  --> ⊢ Measurable fun p => ∑' (i : BasisIndex Orbital), inner ℂ (fixedBasis i) ((star (amplitude 1 (dipoleKick (J s) (Prod.swap (a p)))) * amplitude 1 (dipoleKick (J t) (b p))) (fixedBasis i))
  exact .tsum fun i =>
    (continuous_const.inner ((h₁.star.fun_mul h₂).clm_apply continuous_const)).measurable

end Measurable

/-- It is enough that the amplitude is measurable on the mild dipoles, because they form a closed
set. -/
theorem measurable_throughSeas
    (h : ∀ s ∈ range 2, ∀ t ∈ range 2,
      Measurable fun p : {p : Dipole × Dipole | IsMild J p.1 ∧ IsMild J p.2} =>
        F (dipoleKick (J s) p.1.1) (dipoleKick (J t) p.1.2)) :
    Measurable fun p : Dipole × Dipole => throughSeas J F p.1 p.2 := by
  have closed : IsClosed {A | IsMild J A} := by
    simp only [IsMild, Set.ofPred_forall]
    --> ⊢ IsClosed (⋂ i, ⋂ (_ : i < 2), {x | ‖excitation 1 (dipoleKick (J i) x)‖ ≤ 4 / 5})
    exact isClosed_biInter fun s _ =>
      isClosed_le (continuous_excitation hJ continuous_id s).norm continuous_const
  classical
  exact Measurable.dite (s := {p : Dipole × Dipole | IsMild J p.1 ∧ IsMild J p.2})
    (((measurable_coherence hJ continuous_subtype_val.fst (·.2.1)).mul
      (measurable_coherence hJ continuous_subtype_val.snd (·.2.2))).mul
      (measurable_fun_sum _ fun s hs => measurable_fun_sum _ (h s hs)))
    measurable_const (closed.prod closed).measurableSet

theorem isCorrelation_oneBoson : IsCorrelation (oneBoson J) :=
  (isShort_throughSeas hJ fun _ hs _ ht =>
    ⟨_, (mul_pos four_pos ν_pos).le, 81, by simp, 1 * 1, by simp, fun A B hA hB =>
      norm_mul_le_of_le (norm_mul_le_of_le (norm_coherence_le hJ A) (norm_coherence_le hJ B))
        (hA.norm_sharedPair_le hJ hB hs ht)⟩).isCorrelation
    (isSymmetric_oneBoson hJ) (measurable_throughSeas hJ fun _ hs _ =>
      measurable_sharedPair hJ (by fun_prop) (by fun_prop) (·.2) hs)

theorem isCorrelation_longRange : IsCorrelation (longRange J) := by
  refine (isShort_longRange hJ).isCorrelation (isSymmetric_longRange hJ)
    (measurable_throughSeas hJ fun s hs t ht => (((measurable_jointDet hJ ?_ ?_ s t).div
      ((measurable_ownDet hJ ?_ s).mul (measurable_ownDet hJ ?_ t))).sub_const 1).mul
      ((measurable_sharedPair hJ ?_ ?_ (·.2) hs ht).const_sub 1)) <;> fun_prop

theorem isCorrelation_remainder : IsCorrelation (remainder J) :=
  (((isShort_correlation hJ).add (isShort_longRange hJ)).mono
    fun _ _ => norm_sub_le _ _).isCorrelation (isSymmetric_remainder hJ)
    ((isCorrelation_correlation hJ).isBdd.measurable.sub
      (isCorrelation_longRange hJ).isBdd.measurable)

end Jellium.Sharp

end Jellium.Upper.Sharp.Clusters

section Jellium.Upper.Sharp.Energy

/-!
# The energy as an integral over two lengths

The move spreads each electron into dipoles of all lengths. If neither of two electrons has moved,
they give the exchange energy of the free sea. The rest is the `movedEnergy`.

The move is the one-body unitary `W`, a convolution with `δ + w`. We apply it to one electron at a
time (`coupling_conjugateBy`), and use polar coordinates for the vector between the ends of its
dipole. The main statement is `kickedPotential_eq_movedEnergy`.
-/

open MeasureTheory Real Jellium.Math Jellium.Kick Jellium.Growth Jellium.Dipoles
open scoped Shortcuts

namespace Jellium.Sharp

variable {Γ : Dipole → Dipole → ℂ} {ρ' : Charge} {J : ℕ → Space → ℝ}

theorem isCorrelation_flip (h : IsCorrelation Γ) : IsCorrelation fun A B => Γ B A where
  isBdd := h.isBdd.comp Prod.swap
  translate _ _ _ := h.translate ..
  isLocal := h.isLocal.imp fun _ short B A => by
    --> ⊢ Integrable (fun r => (fun x => Γ B x) ((r, r) + A)) volume ∧ ∫ (r : Space), ‖(fun x => Γ B x) ((r, r) + A)‖ ≤ x✝
    obtain ⟨integrable, le⟩ := short A B
    --> integrable : Integrable (fun r => (fun x => Γ x A) ((r, r) + B)) volume
    --> le : ∫ (r : Space), ‖(fun x => Γ x A) ((r, r) + B)‖ ≤ x✝
    simp only [← h.shift]
    --> ⊢ Integrable (fun r => Γ ((-r, -r) + B) A) volume ∧ ∫ (r : Space), ‖Γ ((-r, -r) + B) A‖ ≤ x✝
    exact ⟨integrable.comp_neg, (integral_neg_eq_self (fun r => ‖Γ ((r, r) + B) A‖) _).trans_le le⟩

/-- Moving one electron keeps the short range, and commutes with the Fourier transform. -/
theorem isCorrelation_conjugateBy (h : IsCorrelation Γ) (W : Weight Space) :
    IsCorrelation (fun A B => conjugateBy W (Γ · B) A) ∧
    ∀ B q A, bloch (conjugateBy W (Γ · B)) q A = conjugateBy W (bloch (Γ · B) q) A := by
  obtain ⟨C, short⟩ := h.isLocal
  --> C : ℝ;  short : ∀ (B : Dipole), ShortRange C fun x => Γ x B
  obtain ⟨still_short, commutes⟩ := forall_and.1 fun B =>
    shortRange_avg W.pair (fun _ => (Γ · B)) id
      (h.isBdd.comp fun p : Dipole × Dipole => (p.2 - p.1, B)).measurable fun _ => short B
  --> still_short : ∀ (x : Dipole), ShortRange (W.pair.mass * C) fun d => W.pair.avg fun s => Γ (d - id s) x
  --> commutes : ∀ (x : Dipole) (q : Space) (d : Dipole), bloch (fun d => W.pair.avg fun s => Γ (d - id s) x) q d = W.pair.avg fun s => bloch (fun x_1 => Γ x_1 x) q (d - id s)
  refine ⟨{ isBdd := ?_, translate := ?_, isLocal := ⟨_, still_short⟩ }, commutes⟩
  --> ⊢ IsBdd fun p => conjugateBy W (fun x => Γ x p.2) p.1
  · exact (h.isBdd.comp fun p : (Dipole × Dipole) × Dipole => (p.1.1 - p.2, p.1.2)).avg _
  --> ⊢ ∀ (a : Space) (A B : Dipole), conjugateBy W (fun x => Γ x ((a, a) + B)) ((a, a) + A) = conjugateBy W (fun x => Γ x B) A
  · simp only [Kick.conjugateBy, add_sub_assoc, h.translate, implies_true]

/-- Two unit point charges repel like `1 / r`. -/
theorem coupling_units (h : IsCorrelation Γ) :
    coupling (fun _ _ => 1) (fun _ _ => 1) (onShells Γ 0 0) = ∫ r, Γ (r, r) 0 / ‖r‖ := by
  have points : onShells Γ 0 0 = fun _ r => Γ (r, r) 0 := by
    ext; /-> x✝¹ : Space × Space;  x✝ : Space  ⊢ onShells Γ 0 0 x✝¹ x✝ = Γ (x✝, x✝) 0 -/ simp only [onShells, zero_smul, centred_zero, add_zero]
  --> points : onShells Γ 0 0 = fun x r => Γ (r, r) 0
  have family := points ▸ h.shells 0 0
  --> family : IsFamily fun x r => Γ (r, r) 0
  simp only [points, coupling, interaction, mul_one, integral_const, probReal_univ, one_smul,
    (integral_coulombHat_mul_hat (family.integrable 0)
      fun r => family.isBdd.bounded.choose_spec (0, r)).2.2]
  --> ⊢ ↑((2 * π) ^ 3)⁻¹ * (↑((2 * π) ^ 3) * ∫ (r : Space), Γ (r, r) 0 / ↑‖r‖) = ∫ (r : Space), Γ (r, r) 0 / ↑‖r‖
  rw [Complex.ofReal_inv, inv_mul_cancel_left₀ (by simp)]

namespace Move

variable (W : Move) (h : IsCorrelation Γ)
include h

/-- The move of the first electron spreads a point into dipoles of all lengths. -/
theorem coupling_conjugateBy (h' : ρ'.Bdd) (d' : ℝ) :
    HasLengths (fun d => (coupling (W.ofLength d) ρ' (onShells Γ d d')).re) ∧
    (coupling (fun _ _ => 1) ρ'
        (onShells (fun A B => conjugateBy W.isSymbol.weight (Γ · B) A) 0 d')).re =
      (coupling (fun _ _ => 1) ρ' (onShells Γ 0 d')).re +
        overLengths fun d => (coupling (W.ofLength d) ρ' (onShells Γ d d')).re := by
  have ⟨measurable', C, bounded⟩ := h'
  --> measurable' : Measurable fun p => ρ' p.1 p.2;  C : ℝ
  --> bounded : ∀ (x : Space × Space), ‖ρ' x.1 x.2‖ ≤ C
  obtain ⟨D, short⟩ := h.isLocal
  --> D : ℝ;  short : ∀ (B : Dipole), ShortRange D fun x => Γ x B
  obtain ⟨w, -, summable, -, majorant⟩ := W.isConfined_charge
  --> w : Space → ℝ;  summable : Integrable w volume;  majorant : ∀ (x y : Space), ‖W.charge x y‖ ≤ w x
  have measurable := W.continuous_charge.measurable
  --> measurable : Measurable fun p => W.charge p.1 p.2
  replace summable := summable.mul_const C
  --> summable : Integrable (fun x => w x * C) volume
  have dominated (x n q) : ‖W.charge x q * ρ' n (-q)‖ ≤ w x * C :=
    norm_mul_le_of_le (majorant x q) (bounded (n, -q))
  -- The charges are integrable in the length, so we may use polar coordinates.
  let energy (x n' : Space) := interaction (fun q => W.charge x q * ρ' n' (-q)) fun r =>
    Γ ((r, r) + centred x) (centred (d' • n'))
  have integrable : Integrable (fun p : Space × Dir => energy p.1 p.2) (volume.prod 𝕊) :=
    (((h.family.comp fun p : Space × Dir => (centred p.1, centred (d' • p.2))).integrable_prod
      (c := fun p q => W.charge p.1 q * ρ' p.2 (-q)) (by fun_prop) (summable.comp_fst 𝕊)
      fun _ _ => dominated ..).integral_prod_left :).const_mul _
  obtain ⟨converges, polar⟩ := overLengths_eq integrable.integral_prod_left fun d _ =>
    congrArg _ (coupling_eq_iterated (W.bdd_ofLength d) h' (h.shells d d')).symm
  --> converges : HasLengths fun d => (coupling (W.ofLength d) ρ' (onShells Γ d d')).re
  --> polar : (∫ (x : Space), ∫ (y : Dir), energy (x, y).1 ↑(x, y).2 ∂𝕊).re = overLengths fun d => (coupling (W.ofLength d) ρ' (onShells Γ d d')).re
  refine ⟨converges, polar ▸ (congrArg Complex.re ?_).trans (Complex.add_re ..)⟩
  --> ⊢ coupling (fun x x_1 => 1) ρ' … = coupling (fun x x_1 => 1) ρ' (onShells Γ 0 d') + ∫ (x : Space), ∫ (y : Dir), energy (x, y).1 ↑(x, y).2 ∂𝕊
  have moved := (isCorrelation_conjugateBy h W.isSymbol.weight).1.shells 0 d'
  --> moved : IsFamily (onShells (fun A B => conjugateBy ⋯.weight (fun x => Γ x B) A) 0 d')
  rw [integral_integral_swap (by exact integrable), ← sub_eq_iff_eq_add',
    ← coupling_sub (.const 1) h' moved (h.shells _ _),
    coupling_eq_iterated (.const 1) h' (moved.sub (h.shells _ _))]
  -- For fixed axes and `q`, the move multiplies the transform by its symbol.
  --> ⊢ ∫ (n : Dir), ∫ (n' : Dir), interaction (fun q => 1 * ρ' (↑n') (-q)) fun r => onShells … 0 d' (↑n, ↑n') r - onShells Γ 0 d' (↑n, ↑n') r ∂𝕊 ∂𝕊 = ∫ (y : Dir), ∫ (x : Space), energy (x, y).1 ↑(x, y).2 ∂𝕊
  refine integral_eq_const (.of_forall fun n => integral_congr_ae (.of_forall fun n' => ?_))
  --> n n' : Dir  ⊢ (fun n' => …) n' = (fun y => …) n'
  simp only [energy, interaction, integral_const_mul,
    hat_sub (moved.integrable _) ((h.shells _ _).integrable _)]
  --> ⊢ ↑((2 * π) ^ 3)⁻¹ * ∫ (q : Space), ↑(coulombHat q) * (1 * ρ' (↑n') (-q)) * (hat (onShells … 0 d' (↑n, ↑n')) q - hat (onShells Γ 0 d' (↑n, ↑n')) q) = ↑((2 * π) ^ 3)⁻¹ * ∫ (a : Space) (q : Space), ↑(coulombHat q) * (W.charge a q * ρ' (↑n') (-q)) * hat (fun r => Γ ((r, r) + centred a) (centred (d' • ↑n'))) q
  rw [integral_integral_swap (by
    --> ⊢ Integrable (Function.uncurry fun a q => …) (volume.prod volume)
    exact ((h.family.comp fun x => (centred x, centred (d' • n'))).integrable_prod
      (c := fun x q => W.charge x q * ρ' n' (-q)) (by fun_prop) summable
      fun _ _ => dominated .. :))]
  --> ⊢ … = ↑((2 * π) ^ 3)⁻¹ * ∫ (y : Space) (x : Space), ↑(coulombHat y) * (W.charge x y * ρ' (↑n') (-y)) * hat (fun r => Γ ((r, r) + centred x) (centred (d' • ↑n'))) y
  refine congrArg _ (integral_congr_ae (.of_forall fun q => ?_))
  --> q : Space  ⊢ (fun q => …) q = (fun y => ∫ (x : Space), …) q
  have symbol := ((isCorrelation_conjugateBy h _).2 _ _ _).trans (W.isSymbol.conjugateBy_eq_multiply
    ((short (centred (d' • n'))).isBloch
      (h.isBdd.comp fun A => (A, centred (d' • n'))).measurable q) 0)
  --> symbol : bloch (conjugateBy ⋯.weight fun x => Γ x (centred (d' • ↑n'))) q (centred 0) = multiply (pairSymbol W.symbol q) (fun d => bloch (fun x => Γ x (centred (d' • ↑n'))) q (centred d)) 0
  unfold onShells
  --> ⊢ (fun q => … * (hat (fun r => … ((r, r) + centred (0 • (↑n, ↑n').1)) (centred (d' • (↑n, ↑n').2))) q - hat (fun r => Γ ((r, r) + centred (0 • (↑n, ↑n').1)) (centred (d' • (↑n, ↑n').2))) q)) q = …
  simp only [multiply, bloch, zero_add, multiplyAtZero] at symbol
  --> symbol : hat (fun r => conjugateBy ⋯.weight (fun x => Γ x (centred (d' • ↑n'))) ((r, r) + centred 0)) q = hat (fun r => Γ ((r, r) + centred 0) (centred (d' • ↑n'))) q + ∫ (d : Space), kernelOf (fun x => pairSymbol W.symbol q x - 1) d * hat (fun r => Γ ((r, r) + centred d) (centred (d' • ↑n'))) q
  simp only [zero_smul, symbol, add_sub_cancel_left, ← integral_const_mul, charge]
  --> ⊢ ∫ (a : Space), … * (kernelOf (fun x => pairSymbol W.symbol q x - 1) a * hat (fun r => Γ ((r, r) + centred a) (centred (d' • ↑n'))) q) = ∫ (x : Space), ↑(coulombHat q) * (kernelOf (fun x => pairSymbol W.symbol q x - 1) x * ρ' (↑n') (-q)) * hat … q
  exact integral_congr_ae (.of_forall fun _ => by ring)

theorem hasLengths_pointEnergy : HasLengths (W.pointEnergy Γ) :=
  (W.coupling_conjugateBy h (.const 1) 0).1

variable (hs : IsSymmetric Γ)
include hs

theorem pairEnergy_comm (d d' : ℝ) : W.pairEnergy Γ d d' = W.pairEnergy Γ d' d := by
  rw [pairEnergy, h.coupling_comm, ← funext₂ hs.comm, pairEnergy]

theorem hasLengths_pairEnergy (d : ℝ) : HasLengths (W.pairEnergy Γ d) :=
  funext (W.pairEnergy_comm h hs · d) ▸ (W.coupling_conjugateBy h (W.bdd_ofLength d) d).1

/-- Moving one electron after the other gives a double integral over the lengths. -/
theorem integral_smear_eq :
    HasLengths (fun d => overLengths (W.pairEnergy Γ d)) ∧
    (∫ r, Kick.smear W.isSymbol.weight W.isSymbol.weight Γ r / ‖r‖).re =
      (∫ r, Γ (r, r) 0 / ‖r‖).re + W.movedEnergy Γ := by
  -- The second electron has moved already, and now the first does.
  have moved : IsCorrelation fun A B => conjugateBy W.isSymbol.weight (Γ · A) B :=
    isCorrelation_flip (isCorrelation_conjugateBy h W.isSymbol.weight).1
  have one : Charge.Bdd fun _ _ => 1 := .const 1
  --> one : Charge.Bdd fun x x_1 => 1
  obtain ⟨converges, energy⟩ := W.coupling_conjugateBy moved one 0
  --> converges : HasLengths fun d => (coupling (W.ofLength d) (fun x x_1 => 1) (onShells (fun A B => conjugateBy ⋯.weight (fun x => Γ x A) B) d 0)).re
  --> energy : (coupling (fun x x_1 => 1) (fun x x_1 => 1) (onShells (fun A B => conjugateBy ⋯.weight (fun x => conjugateBy ⋯.weight (fun x_1 => Γ x_1 x) B) A) 0 0)).re = (coupling (fun x x_1 => 1) (fun x x_1 => 1) (onShells (fun A B => conjugateBy ⋯.weight (fun x => Γ x A) B) 0 0)).re + overLengths fun d => (coupling (W.ofLength d) (fun x x_1 => 1) (onShells (fun A B => conjugateBy ⋯.weight (fun x => Γ x A) B) d 0)).re
  have both (r) :
      conjugateBy W.isSymbol.weight (fun A => conjugateBy W.isSymbol.weight (Γ · A) 0) (r, r) =
        Kick.smear W.isSymbol.weight W.isSymbol.weight Γ r := by
    have bounded := h.isBdd.comp fun s : Dipole × Dipole => ((r, r) - s.1, -s.2)
    --> bounded : IsBdd fun y => Γ ((r, r) - y.1, -y.2).1 ((r, r) - y.1, -y.2).2
    refine .trans ?_ (Weight.avg_prod _ _ bounded.measurable bounded.bounded.choose_spec).symm
    --> ⊢ … = ⋯.weight.pair.avg fun s => ⋯.weight.pair.avg fun t => Γ ((r, r) - (s, t).1, -(s, t).2).1 ((r, r) - (s, t).1, -(s, t).2).2
    simp only [conjugateBy, zero_sub, hs.comm (-_)]
  -- By symmetry, it doesn't matter which of them has moved.
  have point (d) :
      (coupling (fun _ _ => 1) (W.ofLength d) (onShells Γ 0 d)).re = W.pointEnergy Γ d := by
    rw [h.coupling_comm, ← funext₂ hs.comm, pointEnergy]
  --> point : ∀ (d : ℝ), (coupling (fun x x_1 => 1) (W.ofLength d) (onShells Γ 0 d)).re = W.pointEnergy Γ d
  have pair (d d') : (coupling (W.ofLength d) (W.ofLength d') (onShells Γ d d')).re =
      W.pairEnergy Γ d' d := W.pairEnergy_comm h hs d d'
  rw [coupling_units (isCorrelation_conjugateBy moved _).1] at energy
  --> energy : (∫ (r : Space), conjugateBy ⋯.weight (fun x => conjugateBy ⋯.weight (fun x_1 => Γ x_1 x) 0) (r, r) / ↑‖r‖).re = …
  simp only [both, moved.coupling_comm, (W.coupling_conjugateBy h one _).2,
    (W.coupling_conjugateBy h (W.bdd_ofLength _) _).2, point, pair,
    coupling_units h] at energy converges
  --> energy : (∫ (r : Space), smear ⋯.weight ⋯.weight Γ r / ↑‖r‖).re = ((∫ (r : Space), Γ (r, r) 0 / ↑‖r‖).re + overLengths fun d => (coupling (W.ofLength d) (fun x x_1 => 1) (onShells Γ d 0)).re) + overLengths fun d => W.pointEnergy Γ d + overLengths fun d_1 => W.pairEnergy Γ d d_1
  --> converges : HasLengths fun d => W.pointEnergy Γ d + overLengths fun d_1 => W.pairEnergy Γ d d_1
  obtain ⟨pairs, difference⟩ := converges.sub (W.hasLengths_pointEnergy h)
  --> pairs : HasLengths fun d => (W.pointEnergy Γ d + overLengths fun d_1 => W.pairEnergy Γ d d_1) - W.pointEnergy Γ d
  --> difference : (overLengths fun d => (W.pointEnergy Γ d + overLengths fun d_1 => W.pairEnergy Γ d d_1) - W.pointEnergy Γ d) = (overLengths fun d => W.pointEnergy Γ d + overLengths fun d_1 => W.pairEnergy Γ d d_1) - overLengths (W.pointEnergy Γ)
  simp only [add_sub_cancel_left] at pairs difference
  --> pairs : HasLengths fun d => overLengths fun d_1 => W.pairEnergy Γ d d_1
  --> difference : (overLengths fun d => …) = …
  refine ⟨pairs, ?_⟩
  --> ⊢ (∫ (r : Space), smear ⋯.weight ⋯.weight Γ r / ↑‖r‖).re = (∫ (r : Space), Γ (r, r) 0 / ↑‖r‖).re + W.movedEnergy Γ
  rw [energy, movedEnergy, difference]
  --> ⊢ ((… + overLengths fun d => (coupling (W.ofLength d) (fun x x_1 => 1) (onShells Γ d 0)).re) + overLengths fun d => W.pointEnergy Γ d + overLengths fun d_1 => W.pairEnergy Γ d d_1) = (∫ (r : Space), Γ (r, r) 0 / ↑‖r‖).re + (2 * overLengths (W.pointEnergy Γ) + ((overLengths fun d => W.pointEnergy Γ d + overLengths fun d_1 => W.pairEnergy Γ d d_1) - overLengths (W.pointEnergy Γ)))
  unfold pointEnergy
  --> ⊢ (… + overLengths fun d => (coupling (W.ofLength d) (fun x x_1 => 1) (onShells Γ d 0)).re + …) = … + ((2 * overLengths fun d => (coupling (W.ofLength d) (fun x x_1 => 1) (onShells Γ d 0)).re) + ((overLengths fun d => (coupling (W.ofLength d) (fun x x_1 => 1) (onShells Γ d 0)).re + …) - overLengths fun d => (coupling (W.ofLength d) (fun x x_1 => 1) (onShells Γ d 0)).re))
  ring

end Move

/-- Points give no kick, so they have the exchange hole of the free sea. -/
theorem correlation_points (r : Space) :
    correlation J (r, r) 0 = -(ν ^ 2 : ℂ)⁻¹ * (fermiKernel 1 r ^ 2 : ℝ) := by
  simp [correlation, kickedConnected, kickedGamma₁, kickedGamma₂, ← Prod.mk_zero_zero,
    dipoleKick_point, seaDet_one, seaMoment_one, Matrix.det_fin_two, fermiKernel_neg]
  --> ⊢ (↑(fermiKernel 1 0) * ↑(fermiKernel 1 0) - ↑(fermiKernel 1 r) * ↑(fermiKernel 1 r) + ↑(fermiKernel 1 0) * ↑(fermiKernel 1 0) - 2 * (↑(fermiKernel 1 0) * ↑(fermiKernel 1 0))) / ↑ν ^ 2 = -((↑ν ^ 2)⁻¹ * ↑(fermiKernel 1 r) ^ 2)
  ring

/-- Hence they have its exchange energy. -/
theorem integral_correlation_points : ∫ r, correlation J (r, r) 0 / ‖r‖ = (-9 * π : ℝ) := by
  have hole (r) :
      correlation J (r, r) 0 / ‖r‖ = (-(ν ^ 2)⁻¹ * (fermiKernel 1 r ^ 2 / ‖r‖) : ℝ) := by
    push_cast [correlation_points]; /-> ⊢ -(↑ν ^ 2)⁻¹ * ↑(fermiKernel 1 r) ^ 2 / ↑‖r‖ = -(↑ν ^ 2)⁻¹ * (↑(fermiKernel 1 r) ^ 2 / ↑‖r‖) -/ ring
  have free := integral_freeDensityMatrix_sq_div zero_le_one
  --> free : ∫ (r : Space), ‖freeDensityMatrix 1 r‖ ^ 2 / ‖r‖ = 1 ^ 4 / (4 * π ^ 3)
  simp only [← ofReal_fermiKernel, Complex.norm_real, norm_eq_abs, sq_abs] at free
  --> free : ∫ (r : Space), fermiKernel 1 r ^ 2 / ‖r‖ = 1 ^ 4 / (4 * π ^ 3)
  simp only [hole, integral_complex_ofReal, integral_const_mul, free, ν_eq, Complex.ofReal_inj]
  --> ⊢ -((1 / (6 * π ^ 2)) ^ 2)⁻¹ * (1 ^ 4 / (4 * π ^ 3)) = -9 * π
  field

variable (hJ : ∀ s, IsPhase (J s))
include hJ

/-- The two spins contribute equally to the Coulomb energy. -/
theorem kickedPotential_eq (W : Weight Space) :
    kickedPotential (fun _ => 1) (bySpins J) (fun _ => W) =
      ν ^ 2 * (∫ r, Kick.smear W W (correlation J) r / ‖r‖).re := by
  choose C clustered using exists_isClustered_bySpins hJ
  --> C : Bool → Bool → ℝ
  --> clustered : ∀ (σ τ : Bool), IsClustered volume (C σ τ) (kickedConnected (fun x => 1) (bySpins J) σ τ)
  have either (σ A B) : (ν ^ 2 : ℝ) * correlation J A B =
      ∑ τ, kickedConnected (fun _ => 1) (bySpins J) σ τ A B := by
    rw [correlation, Complex.ofReal_pow, mul_div_cancel₀ _ (by simp [ν_pos.ne'])]
    --> ⊢ ∑ τ, kickedConnected (fun x => 1) (bySpins J) true τ A B = …
    obtain _ | _ := σ
    --> ⊢ … = ∑ τ, kickedConnected (fun x => 1) (bySpins J) false τ A B
    · rw [Fintype.sum_bool, Fintype.sum_bool, add_comm]
      --> ⊢ kickedConnected (fun x => 1) (bySpins J) true false A B + kickedConnected (fun x => 1) (bySpins J) true true A B = kickedConnected (fun x => 1) (bySpins J) false true A B + kickedConnected (fun x => 1) (bySpins J) false false A B
      simp (disch := decide) only [kickedConnected, kickedGamma₁, kickedGamma₂, bySpins,
        ite_eq_left, ite_eq_right]
    --> ⊢ … = ∑ τ, kickedConnected (fun x => 1) (bySpins J) true τ A B
    · rfl
  --> either : ∀ (σ : Bool) (A B : Dipole), ↑(ν ^ 2) * correlation J A B = ∑ τ, kickedConnected (fun x => 1) (bySpins J) σ τ A B
  rw [kickedPotential]
  --> ⊢ ∑ σ, ∑ τ, (∫ (r : Space), smear W W (kickedConnected (fun x => 1) (bySpins J) σ τ) r / ↑‖r‖).re / 2 = …
  generalize kickedConnected _ _ = Γ at clustered either
  -- The move and the integral commute with the sum over the second spin.
  --> Γ : Bool → Bool → Dipole → Dipole → ℂ;  clustered : ∀ (σ τ : Bool), IsClustered volume (C σ τ) (Γ σ τ)
  --> either : ∀ (σ : Bool) (A B : Dipole), ↑(ν ^ 2) * correlation J A B = ∑ τ, Γ σ τ A B
  --> ⊢ ∑ σ, ∑ τ, (∫ (r : Space), smear W W (Γ σ τ) r / ↑‖r‖).re / 2 = …
  have linear (σ) : ∑ τ, ∫ r, Kick.smear W W (Γ σ τ) r / ‖r‖ =
      (ν ^ 2 : ℝ) * ∫ r, Kick.smear W W (correlation J) r / ‖r‖ := by
    have integrable (τ) (r : Space) :=
      ((IsBdd.mk (clustered σ τ).measurable ⟨_, fun _ => (clustered σ τ).norm_le _ _⟩).comp
        fun s : Dipole × Dipole => ((r - s.1.1, r - s.1.2), -s.2.1, -s.2.2)).integrable_mul
        (W.pair.prod W.pair).integrable
    --> integrable : ∀ (τ : Bool) (r : Space), Integrable (fun x => (W.pair.prod W.pair).density x * Γ σ τ ((r - x.1.1, r - x.1.2), -x.2.1, -x.2.2).1 ((r - x.1.1, r - x.1.2), -x.2.1, -x.2.2).2) (W.pair.prod W.pair).μ
    rw [← integral_finsetSum _ fun τ _ => ((clustered σ τ).integral_smear_div_norm W W).1,
      ← integral_const_mul]
    --> ⊢ ∫ (a : Space), ∑ i, smear W W (Γ σ i) a / ↑‖a‖ = ∫ (a : Space), ↑(ν ^ 2) * (smear W W (correlation J) a / ↑‖a‖)
    simp only [Kick.smear, ← mul_div_assoc, ← Weight.avg_const_mul, either σ, ← Finset.sum_div]
    --> ⊢ ∫ (a : Space), (∑ i, (W.pair.prod W.pair).avg fun s => Γ σ i (a - s.1.1, a - s.1.2) (-s.2.1, -s.2.2)) / ↑‖a‖ = ∫ (a : Space), ((W.pair.prod W.pair).avg fun s => ∑ τ, Γ σ τ (a - s.1.1, a - s.1.2) (-s.2.1, -s.2.2)) / ↑‖a‖
    simp only [Weight.avg, Finset.mul_sum, integral_finsetSum _ fun τ _ => integrable τ _]
  simp only [← Finset.sum_div, ← Complex.re_sum _ fun τ => ∫ _, _, linear, Complex.re_ofReal_mul]
  --> ⊢ (∑ i, …) / 2 = ν ^ 2 * (∫ (r : Space), smear W W (correlation J) r / ↑‖r‖).re
  rw [Fintype.sum_bool, add_self_div_two]

/-- **The Coulomb energy per electron**, if the Fermi momentum is 1. This is the last term of (3),
where `ν / 2 = 1 / 12 π²`. -/
theorem kickedPotential_eq_movedEnergy (W : Move) :
    3 * π ^ 2 * kickedPotential (fun _ => 1) (bySpins J) (fun _ => W.isSymbol.weight) =
      W.movedEnergy (correlation J) / (12 * π ^ 2) - 3 / (4 * π) := by
  rw [kickedPotential_eq hJ,
    (W.integral_smear_eq (isCorrelation_correlation hJ) (isSymmetric_correlation hJ)).2,
    integral_correlation_points, Complex.ofReal_re, ν_eq]
  --> ⊢ 3 * π ^ 2 * ((1 / (6 * π ^ 2)) ^ 2 * (-9 * π + W.movedEnergy (correlation J))) = …
  field

end Jellium.Sharp

end Jellium.Upper.Sharp.Energy

section Jellium.Upper.Sharp.Units

/-!
# Any density and polarisation

We compute with two seas whose Fermi momenta are 1. A change of the unit of length then gives the
unpolarised gas at any density. If opposite spins don't kick each other, each sea may even have its
own unit.
-/

open Filter Topology Real Jellium.Kick Jellium.Dipoles

namespace Jellium.Sharp

/-- `up n` of the `n ^ 3` electrons have spin up, and in the limit that is the fraction `x`. -/
structure HasFraction (up : ℕ → ℕ) (x : ℝ) : Prop where
  le : ∀ n, up n ≤ n ^ 3
  tendsto : Tendsto (fun n => (up n : ℝ) / n ^ 3) atTop (𝓝 x)

variable {e : Fin 3 → Space} {up : ℕ → ℕ} {J : ℕ → Space → ℝ} {x b t v : ℝ}

theorem hasFraction_one : HasFraction (· ^ 3) 1 :=
  ⟨fun _ => le_rfl,
    tendsto_const_nhds.congr' ((eventually_ne_atTop 0).mono fun n hn => by simp [hn])⟩

namespace HasFraction

variable (h : HasFraction up x)
include h

theorem nonneg : 0 ≤ x := ge_of_tendsto' h.tendsto fun _ => by positivity

/-- The electrons of spin down have the fraction `1 - x`. -/
theorem either : ∀ σ, HasFraction (fun n => cond σ (up n) (n ^ 3 - up n)) (cond σ x (1 - x))
  | true => h
  | false => ⟨by simp, (hasFraction_one.tendsto.sub h.tendsto).congr (by simp [h.le, sub_div])⟩

/-- The densities of the two spins give their Fermi momenta. -/
theorem isPolarisation {kF : Bool → ℝ} (he : 0 < cellVolume e)
    (hk : ∀ σ, kF σ ^ 3 = 6 * π ^ 2 * cond σ x (1 - x) / cellVolume e) :
    IsPolarisation e (fun σ n => cond σ (up n) (n ^ 3 - up n)) kF where
  volume_pos := he
  nonneg σ := (Odd.pow_nonneg_iff (n := 3) (by decide)).1 <| by
    --> ⊢ 0 ≤ kF σ ^ 3
    have := (h.either σ).nonneg
    --> this : 0 ≤ bif σ then x else 1 - x
    rw [hk]; /-> ⊢ 0 ≤ (6 * π ^ 2 * bif σ then x else 1 - x) / cellVolume e -/ positivity
  sum_eq := by simp [h.le]
  tendsto σ := by
    --> ⊢ Tendsto (fun n => ↑(bif σ then up n else n ^ 3 - up n) / (↑n ^ 3 * cellVolume e)) atTop (𝓝 (kF σ ^ 3 / (6 * π ^ 2)))
    rw [hk, mul_div_assoc, mul_div_cancel_left₀ _ (by positivity)]
    --> ⊢ Tendsto … atTop (𝓝 ((bif σ then x else 1 - x) / cellVolume e))
    simpa only [div_div] using (h.either σ).tendsto.div_const (cellVolume e)

end HasFraction

/-- The kinetic energy `t` that the kick gives to each electron, if the Fermi momentum is 1. -/
noncomputable def kickEnergy (J : ℕ → Space → ℝ) : ℝ :=
  3 * π ^ 2 * kickedKinetic (fun _ => 1) (bySpins J)

/-- **The energy per electron** of the state (1), with the kick `J` and the move `W = exp (i θ)`. -/
noncomputable def trialEnergy (J : ℕ → Space → ℝ) (W : Move) (kF : ℝ) : ℝ :=
  kF ^ 2 * (3 / 10 + kickEnergy J) +
    kF * (W.movedEnergy (correlation J) / (12 * π ^ 2) - 3 / (4 * π))

/-- **The theorem (3) in part II of the paper.** No lower bound for the unpolarised gas exceeds
that energy. -/
theorem le_trialEnergy {kF : ℝ} (hJ : ∀ s, IsPhase (J s)) (W : Move) (pos : 0 < kF)
    (density : kF ^ 3 * cellVolume e = 3 * π ^ 2) (unpolarised : HasFraction up (1 / 2))
    (lower : IsLowerBound e up b) : b ≤ trialEnergy J W kF := by
  -- In units of `1 / kF`, both seas have the Fermi momentum 1.
  have volume : cellVolume (kF • e) = 3 * π ^ 2 := by rw [cellVolume_smul pos, density]
  have seas : IsPolarisation (kF • e) _ fun _ => 1 :=
    unpolarised.isPolarisation (volume.trans_gt (by positivity)) fun σ => by
      --> σ : Bool  ⊢ 1 ^ 3 = (6 * π ^ 2 * bif σ then 1 / 2 else 1 - 1 / 2) / cellVolume (kF • e)
      rw [volume, sub_half, Bool.cond_self]; /-> ⊢ 1 ^ 3 = 6 * π ^ 2 * (1 / 2) / (3 * π ^ 2) -/ field
  --> seas : IsPolarisation (kF • e) (fun σ n => bif σ then up n else n ^ 3 - up n) fun x => 1
  by_contra! less
  --> less : trialEnergy J W kF < b  ⊢ False
  refine not_isLowerBound_kicked_polarised pos seas (isJastrow_bySpins hJ)
    (fun _ => W.isSymbol.isUnitary) (less.trans_eq' ?_) lower
  --> ⊢ trialEnergy J W kF = cellVolume (kF • e) * (kF ^ 2 * (∑ s, 1 ^ 5 / (20 * π ^ 2) + kickedKinetic (fun x => 1) (bySpins J)) + kF * kickedPotential (fun x => 1) (bySpins J) fun x => ⋯.weight)
  rw [trialEnergy, kickEnergy, ← kickedPotential_eq_movedEnergy hJ, volume, Fintype.sum_bool]
  --> ⊢ kF ^ 2 * (3 / 10 + 3 * π ^ 2 * …) + kF * (3 * π ^ 2 * …) = 3 * π ^ 2 * (kF ^ 2 * (1 ^ 5 / (20 * π ^ 2) + 1 ^ 5 / (20 * π ^ 2) + kickedKinetic (fun x => 1) (bySpins J)) + kF * kickedPotential (fun x => 1) (bySpins J) fun x => ⋯.weight)
  field

/-- If opposite spins don't kick each other, the energies of the two seas add up. Here `k y` is the
Fermi momentum of a sea that holds the fraction `y` of the electrons. -/
theorem le_trialEnergy_polarised {k : ℝ → ℝ} (hJ : ∀ s, IsPhase (J s)) (independent : J 1 = 0)
    (W : Move) (he : 0 < cellVolume e) (hup : HasFraction up x)
    (hk : ∀ y ≥ 0, k y ^ 3 = 6 * π ^ 2 * y / cellVolume e) (lower : IsLowerBound e up b) :
    b ≤ x * trialEnergy J W (k x) + (1 - x) * trialEnergy J W (k (1 - x)) := by
  have parallel : bySpins J = parallelPhase fun _ => J 0 :=
    funext₂ fun _ _ => (apply_ite ..).trans (congrArg _ independent)
  --> parallel : bySpins J = parallelPhase fun x => J 0
  have cube (σ) := hk _ (hup.either σ).nonneg
  --> cube : ∀ (σ : Bool), k (bif σ then x else 1 - x) ^ 3 = (6 * π ^ 2 * bif σ then x else 1 - x) / cellVolume e
  refine (le_independent (j := J 0) (hup.isPolarisation he cube)
    ((isJastrow_bySpins hJ).single true) W.isSymbol.isUnitary le_rfl le_rfl lower).trans_eq ?_
  --> ⊢ ∑ σ, cellVolume e * (k (bif σ then x else 1 - x) ^ 3 / (6 * π ^ 2)) * (k (bif σ then x else 1 - x) ^ 2 * (3 / 10 + 6 * π ^ 2 * singleKinetic 1 (J 0)) + k (bif σ then x else 1 - x) * (6 * π ^ 2 * singlePotential 1 (J 0) ⋯.weight)) = …
  simp only [trialEnergy, kickEnergy, ← kickedPotential_eq_movedEnergy hJ, parallel,
    kickedKinetic_parallel, kickedPotential_parallel, cube, Fintype.sum_bool, Bool.cond_true,
    Bool.cond_false]
  field

/-- Both cases, as the numerics need them: `t` and `v` bound what the kick and the move add. -/
theorem not_isLowerBound_moved {k : ℝ → ℝ} (hJ : ∀ s, IsPhase (J s)) (W : Move)
    (he : 0 < cellVolume e) (hup : HasFraction up x) (spins : x = 1 / 2 ∨ J 1 = 0)
    (hk : ∀ y ≥ 0, k y ^ 3 = 6 * π ^ 2 * y / cellVolume e)
    (ht : kickEnergy J ≤ t) (hv : W.movedEnergy (correlation J) ≤ v)
    (hb :
      letI energy (y) := y * (k y ^ 2 * (3 / 10 + t) + k y * (v / (12 * π ^ 2) - 3 / (4 * π)))
      energy x + energy (1 - x) < b) : ¬IsLowerBound e up b := by
  refine fun lower => hb.not_ge ?_
  --> lower : IsLowerBound e up b
  --> ⊢ b ≤ (fun y => y * (k y ^ 2 * (3 / 10 + t) + k y * (v / (12 * π ^ 2) - 3 / (4 * π)))) x + (fun y => y * (k y ^ 2 * (3 / 10 + t) + k y * (v / (12 * π ^ 2) - 3 / (4 * π)))) (1 - x)
  have each (y) (hy : 0 ≤ y) : y * trialEnergy J W (k y) ≤
      y * (k y ^ 2 * (3 / 10 + t) + k y * (v / (12 * π ^ 2) - 3 / (4 * π))) := by
    have : 0 ≤ k y := (Odd.pow_nonneg_iff (n := 3) (by decide)).1 (by rw [hk y hy]; /-> ⊢ 0 ≤ 6 * π ^ 2 * y / cellVolume e -/ positivity)
    grw [trialEnergy, ht, hv]
  refine le_trans ?_ (add_le_add (each x hup.nonneg) (each (1 - x) (hup.either false).nonneg))
  --> ⊢ b ≤ x * trialEnergy J W (k x) + (1 - x) * trialEnergy J W (k (1 - x))
  obtain rfl | independent := spins
  --> hup : HasFraction up (1 / 2);  hb : … (1 / 2) + … (1 - 1 / 2) < b
  --> ⊢ b ≤ 1 / 2 * trialEnergy J W (k (1 / 2)) + (1 - 1 / 2) * trialEnergy J W (k (1 - 1 / 2))
  · replace hk := hk _ hup.nonneg
    --> hk : k (1 / 2) ^ 3 = 6 * π ^ 2 * (1 / 2) / cellVolume e
    have pos : 0 < k (1 / 2) := (Odd.pow_pos_iff (n := 3) (by decide)).1 (by rw [hk]; /-> ⊢ 0 < 6 * π ^ 2 * (1 / 2) / cellVolume e -/ positivity)
    rw [sub_half, ← add_mul, add_halves, one_mul]
    --> ⊢ b ≤ trialEnergy J W (k (1 / 2))
    exact le_trialEnergy hJ W pos (by rw [hk]; field) hup lower
  --> independent : J 1 = 0
  · exact le_trialEnergy_polarised hJ independent W he hup hk lower

end Jellium.Sharp

end Jellium.Upper.Sharp.Units

section Jellium.Upper.Sharp.Forms

/-!
# Quadratic forms in two sources

The Coulomb energy is quadratic in the charges of the dipoles. With a brake we also need their
currents, and a 2 × 2 matrix takes the place of the Coulomb potential. Here we define such energies
for any sources and any matrix.

Each shell `a` of dipoles has the *sources* `ρ a 0` and `ρ a 1`, which will be its charge and its
current. At the wave number `k`, the sources `i` and `j` interact through `w (i + j) k` times
`4 π / k²`. An electron that hasn't moved is a unit source of the first kind. So the whole energy is
`formFree + 2 * formPoints + formShells`.

If the matrix is positive (`IsMetric`), then every covariance has a positive energy, as it does for
Coulomb's law. That is all that our bounds on the long range need.
-/

open Finset Numerics Jellium.Math Jellium.Kick Jellium.Dipoles
open scoped Shortcuts ComplexConjugate

noncomputable section

namespace Jellium.Sharp

/-- A source times a function of the wave number. -/
def weighedBy (w : ℝ → ℝ) (ρ : Charge) : Charge := fun n q => w ‖q‖ * ρ n q

variable (ρ : ℕ → ℕ → Charge) (w : ℕ → ℝ → ℝ) (Γ : Dipole → Dipole → ℂ)

/-- The energy of two shells with the correlation `Γ`. -/
def formPair (a b : ℕ) : ℝ :=
  ∑ i ∈ range 2, ∑ j ∈ range 2, (coupling
    (weighedBy (w (i + j)) (ρ a i)) (ρ b j) (onShells Γ (shell_length a) (shell_length b))).re

/-- The energy of all pairs of shells. -/
def formShells : ℝ :=
  ∑ a ∈ range shell_count,
    shell_volume a * ∑ b ∈ range shell_count, shell_volume b * formPair ρ w Γ a b

/-- The energy of the shells and an electron that hasn't moved. -/
def formPoints : ℝ :=
  ∑ a ∈ range shell_count, shell_volume a * ∑ i ∈ range 2,
    (coupling (weighedBy (w i) (ρ a i)) (fun _ _ => 1) (onShells Γ (shell_length a) 0)).re

/-- The energy of two electrons that haven't moved, if their interaction is `w` times Coulomb's. -/
def formFree (w : ℝ → ℝ) (Γ : Dipole → Dipole → ℂ) : ℝ :=
  (coupling (weighedBy w fun _ _ => 1) (fun _ _ => 1) (onShells Γ 0 0)).re

/-- A positive matrix with two rows, whose entries are `m (i + j)`. -/
def IsMetric (m : ℕ → ℝ) : Prop := ∀ x y, 0 ≤ m 0 * x ^ 2 + 2 * m 1 * x * y + m 2 * y ^ 2

/-- The value of the matrix with the entries `m (i + j)` on a pair of vectors. -/
def metricSq {H : Type} [NormedAddCommGroup H] [InnerProductSpace ℂ H] (m : ℕ → ℝ) (u v : H) : ℝ :=
  m 0 * ‖u‖ ^ 2 + 2 * m 1 * (inner ℂ u v).re + m 2 * ‖v‖ ^ 2

/-- The sources are analytic in a tube, invariant under rotations, and real. The matrix is bounded
and positive. -/
structure IsForm : Prop where
  charge (a i : ℕ) : ∃ κ C, IsCharge κ C (ρ a i)
  real (a i : ℕ) (n q : Space) : conj (ρ a i n q) = ρ a i n q
  weight (r : ℕ) : IsBdd (w r ·)
  metric (k : ℝ) : IsMetric (w · k)

variable {ρ w Γ} {Γ' : Dipole → Dipole → ℂ} {σ σ' : Charge} {v : ℝ → ℝ}

theorem bdd_weighedBy (hv : IsBdd (v ·)) (h : σ.Bdd) : (weighedBy v σ).Bdd :=
  (hv.comp fun p : Space × Space => ‖p.2‖).mul h

/-- For a symmetric correlation, it doesn't matter which source carries the weight. -/
theorem coupling_weighedBy_comm (h : IsCorrelation Γ) (hs : IsSymmetric Γ) (d d' : ℝ) :
    coupling (weighedBy v σ) σ' (onShells Γ d d') =
      coupling (weighedBy v σ') σ (onShells Γ d' d) := by
  rw [h.coupling_comm, ← funext₂ hs.comm]
  --> ⊢ coupling σ' (weighedBy v σ) (onShells Γ d' d) = coupling (weighedBy v σ') σ (onShells Γ d' d)
  simp only [coupling, weighedBy, norm_neg, mul_assoc, mul_left_comm]

theorem formPair_comm (h : IsCorrelation Γ) (hs : IsSymmetric Γ) (a b : ℕ) :
    formPair ρ w Γ a b = formPair ρ w Γ b a :=
  sum_comm.trans (sum_congr rfl fun _ _ =>
    sum_congr rfl fun _ _ => by rw [coupling_weighedBy_comm h hs, add_comm])

namespace IsMetric

variable {m : ℕ → ℝ} (h : IsMetric m)
include h

/-- A positive matrix has a nonnegative diagonal and determinant. -/
theorem minors : 0 ≤ m 0 ∧ 0 ≤ m 2 ∧ m 1 ^ 2 ≤ m 0 * m 2 := by
  have det := discrim_le_zero (a := m 0) (b := 2 * m 1) (c := m 2) fun x => by linarith [h x 1]
  --> det : discrim (m 0) (2 * m 1) (m 2) ≤ 0
  rw [discrim] at det
  --> det : (2 * m 1) ^ 2 - 4 * m 0 * m 2 ≤ 0
  exact ⟨by simpa using h 1 0, by simpa using h 0 1, by linarith⟩

theorem diagonal {i : ℕ} (hi : i ∈ range 2) : 0 ≤ m (2 * i) := by
  fin_cases hi; /-> ⊢ 0 ≤ m (2 * 0) -/ exacts [h.minors.1, h.minors.2.1]

variable {H : Type} [NormedAddCommGroup H] [InnerProductSpace ℂ H] (u v : H)

/-- A positive matrix stays positive if its two arguments are vectors. -/
theorem nonneg : 0 ≤ metricSq m u v := by
  have cosine := abs_le.1 ((Complex.abs_re_le_norm _).trans (norm_inner_le_norm u v))
  --> cosine : -(‖u‖ * ‖v‖) ≤ (inner ℂ u v).re ∧ (inner ℂ u v).re ≤ ‖u‖ * ‖v‖
  rw [metricSq]
  --> ⊢ 0 ≤ m 0 * ‖u‖ ^ 2 + 2 * m 1 * (inner ℂ u v).re + m 2 * ‖v‖ ^ 2
  cases le_total 0 (m 1) <;> nlinarith [h ‖u‖ ‖v‖, h ‖u‖ (-‖v‖)]

/-- The inequality of Cauchy and Schwarz, for a row of the matrix. -/
theorem row_le {i : ℕ} (hi : i ∈ range 2) :
    ‖(m i : ℂ) • u + (m (i + 1) : ℂ) • v‖ ^ 2 ≤ m (2 * i) * metricSq m u v := by
  simp only [@norm_add_sq ℂ, inner_smul_left, inner_smul_right]
  --> ⊢ ‖↑(m i) • u‖ ^ 2 + 2 * RCLike.re (↑(m (i + 1)) * ((starRingEnd ℂ) ↑(m i) * inner ℂ u v)) + ‖↑(m (i + 1)) • v‖ ^ 2 ≤ m (2 * i) * metricSq m u v
  fin_cases hi <;> simp [metricSq, norm_smul, mul_pow]
  --> ⊢ m 0 ^ 2 * ‖u‖ ^ 2 + 2 * (m 1 * (m 0 * (inner ℂ u v).re)) + m 1 ^ 2 * ‖v‖ ^ 2 ≤ m 0 * (m 0 * ‖u‖ ^ 2 + 2 * m 1 * (inner ℂ u v).re + m 2 * ‖v‖ ^ 2)
  exacts [by linear_combination ‖v‖ ^ 2 * h.minors.2.2,
    by linear_combination ‖u‖ ^ 2 * h.minors.2.2]

end IsMetric

namespace IsForm

variable (F : IsForm ρ w) (a i : ℕ)
include F

theorem bdd : (ρ a i).Bdd := have ⟨_, _, h⟩ := F.charge a i; h.bdd

theorem map (U : Space ≃ₗᵢ[ℝ] Space) (n q : Space) : ρ a i (U n) (U q) = ρ a i n q :=
  have ⟨_, _, h⟩ := F.charge a i; h.invariant U n q

theorem formPair_sub (h : IsCorrelation Γ) (h' : IsCorrelation Γ') (b : ℕ) :
    formPair ρ w (fun A B => Γ A B - Γ' A B) a b = formPair ρ w Γ a b - formPair ρ w Γ' a b := by
  simp only [formPair, ← sum_sub_distrib, ← Complex.sub_re,
    ← coupling_sub (bdd_weighedBy (F.weight _) (F.bdd ..)) (F.bdd ..) (h.shells ..) (h'.shells ..)]
  --> ⊢ ∑ i ∈ range 2, ∑ j ∈ range 2, (coupling (weighedBy (w (i + j)) (ρ a i)) (ρ b j) (onShells (fun A B => Γ A B - Γ' A B) (shell_length a) (shell_length b))).re = ∑ x ∈ range 2, ∑ x_1 ∈ range 2, (coupling (weighedBy (w (x + x_1)) (ρ a x)) (ρ b x_1) fun p r => onShells Γ (shell_length a) (shell_length b) p r - onShells Γ' (shell_length a) (shell_length b) p r).re
  rfl

end IsForm

end Jellium.Sharp

end

end Jellium.Upper.Sharp.Forms

section Jellium.Upper.Sharp.LongRange

/-!
# One boson bounds the long range

Two kicked seas have the overlap `1 + N`, and `K` is its term with one shared pair. For bosons
`1 + N` would be `exp K`, so that `N ≤ K (1 + N)` as kernels. That is true for fermions too, since
adding a pair to their state gives at most the product of the norms. Hence `oneBoson - longRange` is
a covariance, and a covariance of charges has a positive energy. So has one of two sources, if the
matrix of their weights is positive.

A kernel has a row and a column for each dipole, and `IsPSD` says that it is positive semidefinite.
The main statement is `IsForm.formShells_correlation_le`.
-/

open MeasureTheory Finset Numerics Jellium.Math Jellium.Kick Jellium.Dipoles
open scoped Shortcuts ComplexConjugate ComplexOrder Nat

namespace Jellium.Sharp

variable {X : Type} {Γ Γ' : Dipole → Dipole → ℂ} {J : ℕ → Space → ℝ} {ρ : ℕ → ℕ → Charge}
  {w : ℕ → ℝ → ℝ}

/-- For a Gram kernel of finite matrices `M`, the kernel `det (1 + M) (1 - tr M)` is below 1. We sum
the inequality for one more pair over Fredholm's series. -/
theorem isPSD_one_sub_det {ι : Type} [Fintype ι] [DecidableEq ι] {M : X → X → Matrix ι ι ℂ}
    (h : IsPSD fun x y : X × ι => M x.1 y.1 y.2 x.2) :
    IsPSD fun x y => 1 - (1 + M x y).det * (1 - (M x y).trace) := by
  have series (x y) := ((hasSum_minorSum (M x y)).mul_left (M x y).trace).sub
    ((hasSum_nat_add_iff' 1).2 (hasSum_minorSum (M x y)))
  --> series : ∀ (x y : X), HasSum (fun b => (M x y).trace * (minorSum b (M x y) / ↑b !) - minorSum (b + 1) (M x y) / ↑(b + 1)!) ((M x y).trace * (1 + M x y).det - ((1 + M x y).det - ∑ i ∈ range 1, minorSum i (M x y) / ↑i !))
  refine (IsPSD.of_hasSum
    (fun n => ((isPSD_minorSum_step h n).div_nat (n + 1)!).congr fun x y => ?_) series).congr
    fun x y => ?_
  --> n : ℕ;  x y : X
  --> ⊢ ((↑n + 1) * ((M x y).trace * minorSum n (M x y)) - minorSum (n + 1) (M x y)) / ↑(n + 1)! = (M x y).trace * (minorSum n (M x y) / ↑n !) - minorSum (n + 1) (M x y) / ↑(n + 1)!
  · push_cast [sub_div, Nat.factorial_succ]
    --> ⊢ … / ((↑n + 1) * ↑n !) - minorSum (n + 1) (M x y) / ((↑n + 1) * ↑n !) = … - minorSum (n + 1) (M x y) / ((↑n + 1) * ↑n !)
    rw [mul_div_mul_left _ _ n.cast_add_one_ne_zero, mul_div_assoc]
  --> x y : X
  --> ⊢ (M x y).trace * (1 + M x y).det - ((1 + M x y).det - ∑ i ∈ range 1, minorSum i (M x y) / ↑i !) = …
  · simp [minorSum]
    --> ⊢ (M x y).trace * (1 + M x y).det - ((1 + M x y).det - 1) = 1 - (1 + M x y).det * (1 - (M x y).trace)
    ring

/-- **The kernel `N (1 - K)` is below `K`**, where `N` is `pairSeries` and `K` is `sharedPair`. -/
theorem isPSD_sharedPair_sub {u : X → Space → ℂ} (hu : ∀ x, IsWeakKick 1 (u x)) :
    IsPSD fun x y =>
      letI v := fun z => conj (u y z)
      sharedPair v (u x) - pairSeries v (u x) * (1 - sharedPair v (u x)) := by
  have h (x y) := (isHS_amplitude (hu y).1).star.isTraceClass_mul (isHS_amplitude (hu x).1)
  --> h : ∀ (x y : X), IsTraceClass (star (amplitude 1 (u y)) * amplitude 1 (u x))
  refine (IsPSD.of_tendsto (.of_forall fun s => ?_) fun x y =>
    ((HasDet.one.add (h x y)).tendsto_det.mul
      ((h x y).tendsto_trace.const_sub 1)).const_sub 1).congr fun x y => ?_
  --> s : Finset (BasisIndex Orbital)
  --> ⊢ IsPSD fun x y => 1 - (finiteSection s (1 + star (amplitude 1 (u y)) * amplitude 1 (u x))).det * (1 - (finiteSection s (star (amplitude 1 (u y)) * amplitude 1 (u x))).trace)
  · simp only [finiteSection_add, finiteSection_one]
    --> ⊢ IsPSD fun x y => 1 - (1 + finiteSection s …).det * (1 - (finiteSection s (star (amplitude 1 (u y)) * amplitude 1 (u x))).trace)
    exact isPSD_one_sub_det
      ((IsPSD.gram fun x : X × s => amplitude 1 (u x.1) (fixedBasis x.2.1)).congr
        fun _ _ => (inner_star_apply _ _ _).symm)
  --> x y : X
  --> ⊢ 1 - fredholmDet (1 + star (amplitude 1 (u y)) * amplitude 1 (u x)) * (1 - trace (star (amplitude 1 (u y)) * amplitude 1 (u x))) = …
  · rw [eq_sub_of_add_eq' (one_add_pairSeries (isWeakKick_conj (hu y)) (hu x))]
    --> ⊢ … = … - (fredholmDet (1 + star (amplitude 1 fun z => (starRingEnd ℂ) ((starRingEnd ℂ) (u y z))) * amplitude 1 (u x)) - 1) * …
    simp only [sharedPair, hsInner, Complex.conj_conj]
    --> ⊢ … = trace (star (amplitude 1 fun z => u y z) * amplitude 1 (u x)) - (fredholmDet (1 + star (amplitude 1 fun z => u y z) * amplitude 1 (u x)) - 1) * (1 - trace (star (amplitude 1 fun z => u y z) * amplitude 1 (u x)))
    ring

/-- As a kernel in the two dipoles, `longRange` is below `oneBoson`. -/
theorem isPSD_oneBoson_sub (hJ : ∀ s, IsPhase (J s)) :
    IsPSD fun A B => oneBoson J B.swap A - longRange J B.swap A := by
  classical
  have seas := (isPSD_sharedPair_sub fun x : Subtype (IsMild J) × Fin 2 =>
    (x.1.2.weak hJ (mem_range.2 x.2.2)).1).combine (fun A _ => coherence J A.1) Prod.mk
  refine (isPSD_ite (K := fun A B => oneBoson J B.swap A - longRange J B.swap A)
    (seas.congr fun A B => ?_)).congr fun A B => ite_eq_left_iff.2 fun h => ?_
  --> A B : Subtype (IsMild J)  ⊢ (long)
  · simp [oneBoson, longRange, throughSeas, isMild_swap hJ, A.2, B.2, sum_range_succ,
      dipoleKick_swap, (correlation_swap hJ B 0).1]
    ring
  --> A B : Dipole;  h : ¬(IsMild J A ∧ IsMild J B)
  --> ⊢ 0 = oneBoson J (Prod.swap B) A - longRange J (Prod.swap B) A
  · simp [oneBoson, longRange, throughSeas, isMild_swap hJ, mt And.symm h]

/-- A positive kernel stays positive if we weight it with a positive matrix. -/
theorem IsMetric.isPSD {m : ℕ → ℝ} {K : X → X → ℂ} (hm : IsMetric m) (h : IsPSD K) (i : X → Fin 2) :
    IsPSD fun x y => m (i x + i y) * K x y := by
  obtain ⟨first, last, det⟩ := hm.minors
  --> first : 0 ≤ m 0;  last : 0 ≤ m 2;  det : m 1 ^ 2 ≤ m 0 * m 2
  obtain ⟨t, e⟩ : ∃ t, m 1 = t * m 0 :=
    ⟨m 1 / m 0, (div_mul_cancel_of_imp fun _ => by simp_all).symm⟩
  refine (((h.scale fun x => t ^ (i x).1).const_mul first).add
    ((h.scale (i · |>.1)).const_mul (hm (-t) 1))).congr fun x y => ?_
  --> x y : X
  --> ⊢ ↑(m 0) * (↑t ^ ↑(i x) * (starRingEnd ℂ) (↑t ^ ↑(i y)) * K x y) + ↑(m 0 * (-t) ^ 2 + 2 * m 1 * -t * 1 + m 2 * 1 ^ 2) * (↑↑(i x) * (starRingEnd ℂ) ↑↑(i y) * K x y) = ↑(m (↑(i x) + ↑(i y))) * K x y
  generalize i x = a, i y = b
  --> a b : Fin 2
  --> ⊢ ↑(m 0) * (↑t ^ ↑a * (starRingEnd ℂ) (↑t ^ ↑b) * K x y) + … * (↑↑a * (starRingEnd ℂ) ↑↑b * K x y) = ↑(m (↑a + ↑b)) * K x y
  fin_cases a <;> fin_cases b <;> simp [e] <;> ring

variable (h : IsCorrelation Γ) (pos : IsPSD fun A B => Γ A.swap B)
include h pos

/-! ### A larger kernel has a larger energy -/

/-- Wide wave packets show that a covariance is positive at each wave vector. -/
theorem isPSD_spectrum (q : Space) : IsPSD fun A B : Dipole => bloch (Γ · B) q A.swap := by
  have bdd := h.isBdd.comp fun p : Dipole × Dipole => (p.1.swap, p.2)
  --> bdd : IsBdd fun y => Γ (Prod.swap y.1, y.2).1 (Prod.swap y.1, y.2).2
  refine .of_tendsto (eventually_nhdsWithin_of_forall fun a ha => ?_) fun A B =>
    tendsto_wavePacket (h.family.integrable (A.swap, B)) q
  --> a : ℝ;  ha : a ∈ Set.Ioi 0
  --> ⊢ IsPSD fun A B => (∫ (x : Space), wavePacket q a x * ∫ (y : Space), (starRingEnd ℂ) (wavePacket q a y) * Γ ((x - y, x - y) + (Prod.swap A, B).1) (Prod.swap A, B).2) / ↑(gaussianMass (a + a))
  refine ((pos.avg bdd ⟨volume, _, (isBdd_wavePacket q ha).2⟩ (fun A r => (r, r) + A)
    (by fun_prop)).const_mul (inv_pos.2 (gaussianMass_pos (add_pos ha ha))).le).congr fun A B => ?_
  --> A B : Dipole
  --> ⊢ (↑(gaussianMass (a + a))⁻¹ * { μ := volume, density := wavePacket q a, sigmaFinite := Shortcuts.instSigmaFiniteSpaceVolume, integrable := ⋯ }.pair.avg fun p => Γ ((p.1, p.1) + A).swap ((p.2, p.2) + B)) = …
  have shift (x y : Space) : Γ ((x - y, x - y) + A.swap) B = Γ ((x, x) + A).swap ((y, y) + B) := by
    rw [← h.translate y, ← add_assoc]
    --> ⊢ Γ ((y, y) + (x - y, x - y) + Prod.swap A) ((y, y) + B) = Γ ((x, x) + A).swap ((y, y) + B)
    simp
  rw [(bdd.comp fun p : Space × Space => ((p.1, p.1) + A, (p.2, p.2) + B)).avg_pair]
  simp [Weight.avg, ← integral_conj, shift, div_eq_inv_mul]

/-- **A covariance of sources has a positive energy.** -/
theorem IsForm.formShells_nonneg (F : IsForm ρ w) : 0 ≤ formShells ρ w Γ := by
  -- We reverse the first axis, and integrate over the wave vector last.
  let ι := Fin shell_count × Fin 2
  let σ (a : ι) : Charge := fun n => ρ a.1 a.2 (-n)
  have bdd (a) : (σ a).Bdd := (F.bdd _ _).comp fun p : Space × Space => (-p.1, p.2)
  let K (q) (a b : ι) (n m : Dir) :=
    σ a n q * ρ b.1 b.2 m (-q) * hat (onShells Γ (-shell_length a.1) (shell_length b.1) (n, m)) q
  have spectral (a b : ι) :
      letI f q := coulombHat q * (w (a.2 + b.2) ‖q‖ * ∫ p, K q a b p.1 p.2 ∂𝕊²)
      Integrable f ∧
      coupling (weighedBy (w (a.2 + b.2)) (ρ a.1 a.2)) (ρ b.1 b.2)
          (onShells Γ (shell_length a.1) (shell_length b.1)) =
        (((2 * Real.pi) ^ 3)⁻¹ : ℝ) * ∫ q, f q := by
    have first := bdd_weighedBy (F.weight (a.2 + b.2)) (bdd a)
    --> first : (weighedBy (w (↑a.2 + ↑b.2)) (σ a)).Bdd
    have hi := integrable_coupling first (F.bdd b.1 b.2)
      (h.shells (-shell_length a.1) (shell_length b.1))
    --> hi : Integrable (fun p => ↑(coulombHat p.2) * (weighedBy (w (↑a.2 + ↑b.2)) (σ a) (↑p.1.1) p.2 * ρ (↑b.1) (↑b.2) (↑p.1.2) (-p.2)) * hat (onShells Γ (-shell_length ↑a.1) (shell_length ↑b.1) (↑p.1.1, ↑p.1.2)) p.2) ((𝕊.prod 𝕊).prod volume)
    rw [← neg_neg (shell_length a.1),
      h.coupling_neg (bdd_weighedBy (F.weight _) (F.bdd ..)) (F.bdd ..)]
    --> ⊢ … ∧ coupling (fun n => weighedBy (w (↑a.2 + ↑b.2)) (ρ ↑a.1 ↑a.2) (-n)) (ρ ↑b.1 ↑b.2) (onShells Γ (-shell_length ↑a.1) (shell_length ↑b.1)) = …
    erw [coupling_eq first (F.bdd ..) (h.shells _ _), integral_prod_symm _ hi]
    --> ⊢ … ∧ ↑((2 * Real.pi) ^ 3)⁻¹ * ∫ (y : Space), ∫ (x : Dir × Dir), ↑(coulombHat (x, y).2) * (weighedBy (w (↑a.2 + ↑b.2)) (σ a) ↑(x, y).1.1 (x, y).2 * ρ (↑b.1) (↑b.2) (↑(x, y).1.2) (-(x, y).2)) * hat (onShells Γ (-shell_length ↑a.1) (shell_length ↑b.1) (↑(x, y).1.1, ↑(x, y).1.2)) (x, y).2 ∂𝕊.prod 𝕊 = …
    simpa only [K, weighedBy, mul_assoc, integral_const_mul, and_true] using hi.integral_prod_right
  -- At each wave vector, the mean over the axes is a covariance of the sources.
  have covariance (q) : IsCovariance (K q) := by
    refine ⟨(((isPSD_spectrum h pos q).comp fun x : ι × Dir =>
        centred (shell_length x.1.1 • x.2)).scale fun x => σ x.1 x.2 q).congr fun x y => ?_,
      fun a b => (((bdd a).pair (F.bdd ..)).mul (h.shells _ _).dirs.isBdd_hat).comp (·, q)⟩
    --> x y : ι × Dir
    --> ⊢ σ x.1 (↑x.2) q * (starRingEnd ℂ) (σ y.1 (↑y.2) q) * bloch (fun x => Γ x (centred (shell_length ↑y.1.1 • ↑y.2))) q (Prod.swap (centred (shell_length ↑x.1.1 • ↑x.2))) = K q x.1 y.1 x.2 y.2
    unfold K onShells
    --> ⊢ … = σ x.1 (↑x.2) q * ρ (↑y.1.1) (↑y.1.2) (↑y.2) (-q) * hat (fun r => Γ ((r, r) + centred (-shell_length ↑x.1.1 • (↑x.2, ↑y.2).1)) (centred (shell_length ↑y.1.1 • (↑x.2, ↑y.2).2))) q
    simp [σ, F.real, ← F.map _ _ (.neg ℝ) _ (-q), bloch, centred]
  have mean (q) : IsPSD fun a b => ∫ p, K q a b p.1 p.2 ∂𝕊² := by
    simpa using (covariance q).integral (integrable_const (μ := 𝕊) 1)
  have shells := (IsPSD.integral
    (fun q => ((F.metric ‖q‖).isPSD (mean q) (·.2)).const_mul (coulombHat_nonneg q))
    (spectral · · |>.1)).const_mul
    (a := ((2 * Real.pi) ^ 3)⁻¹) (by positivity)
  --> shells : IsPSD fun x y => ↑((2 * Real.pi) ^ 3)⁻¹ * ∫ (s : Space), ↑(coulombHat s) * (↑(w (↑x.2 + ↑y.2) ‖s‖) * ∫ (p : Dir × Dir), K s x y p.1 p.2 ∂𝕊.prod 𝕊)
  simpa [ι, formShells, formPair, sum_range, Fintype.sum_prod_type, mul_sum, mul_assoc,
      sum_comm (γ := Fin 2) (α := Fin shell_count), -Fin.sum_univ_two] using
    ((shells.congr (spectral · · |>.2.symm)).nonneg (shell_volume ·.1) id).1

omit h pos in
/-- **The energy is at most that of one boson, plus that of the remainder.** -/
theorem IsForm.formShells_correlation_le (F : IsForm ρ w) (hJ : ∀ s, IsPhase (J s)) :
    formShells ρ w (correlation J) ≤
      formShells ρ w (oneBoson J) + formShells ρ w (remainder J) := by
  have one := isCorrelation_oneBoson hJ
  --> one : IsCorrelation (oneBoson J)
  have long := isCorrelation_longRange hJ
  --> long : IsCorrelation (longRange J)
  have symmetric := (isSymmetric_oneBoson hJ).sub (isSymmetric_longRange hJ)
  -- Replacing the long range by one boson adds a covariance, whose energy is nonnegative.
  --> symmetric : IsSymmetric fun A B => oneBoson J A B - longRange J A B
  have covariance : IsPSD fun A B : Dipole => oneBoson J A.swap B - longRange J A.swap B :=
    ((isPSD_oneBoson_sub hJ).comp Prod.swap).congr fun _ _ => symmetric.comm _ _
  have excess := F.formShells_nonneg (one.sub long) covariance
  --> excess : 0 ≤ formShells ρ w fun A B => oneBoson J A B - longRange J A B
  unfold remainder
  --> ⊢ formShells ρ w (correlation J) ≤ formShells ρ w (oneBoson J) + formShells ρ w fun A B => correlation J A B - longRange J A B
  simp only [formShells, F.formPair_sub, one, long, isCorrelation_correlation hJ, mul_sub,
    sum_sub_distrib] at excess ⊢
  --> excess : 0 ≤ ∑ x ∈ range shell_count, shell_volume x * ∑ x_1 ∈ range shell_count, shell_volume x_1 * formPair ρ w (oneBoson J) x x_1 - ∑ x ∈ range shell_count, shell_volume x * ∑ x_1 ∈ range shell_count, shell_volume x_1 * formPair ρ w (longRange J) x x_1
  --> ⊢ (long)
  linarith

end Jellium.Sharp

end Jellium.Upper.Sharp.LongRange

/-!
----------------------------------------------------------------------------------------------------
# Chapter 6. The brake

A weak pair phase after the move takes back the currents of the long waves. Its cost involves three
electrons, but these waves are nearly Gaussian, so `not_isLowerBound_braked` bounds it by a form in
the charges and the currents of two.

* `Brake.Kernel`: The algebra of kernels
* `Brake.Heat`: Radial kernels, and heat kernels
* `Brake.Form`: Quadratic forms in the density and its rate of change
* `Brake.Wrap`: Wrapping a function around the torus
* `Brake.Config`: Moving one electron
* `Brake.State`: Uniform states on a torus
* `Brake.Field`: Fields on the torus
* `Brake.Centred`: The density less its mean
* `Brake.Crowds`: Sampling a smooth field at the electrons
* `Brake.Test`: The test field, and its divergence
* `Brake.Tame`: Fields that grow only like a power of the local density
* `Brake.Currents`: The current as a finite difference
* `Brake.Large`: Large tori
* `Brake.Gram`: Densities and currents, by the two-body density matrix
* `Brake.Stein`: A three-body mean, bounded by two-body means
* `Brake.Phase`: The brake
* `Brake.Flow`: The move as a flow
* `Brake.Tails`: Crowds are rare in the moved sea
* `Brake.Energy`: The kick, the move and a brake give an upper bound
* `Brake.Gaussians`: The risk of a crowd, for Gaussian windows
-/

section Jellium.Upper.Brake.Kernel

/-!
# The algebra of kernels

This folder bounds the kinetic energy of a state after a last pair phase, which we call the *brake*.
That energy contains the mean of a squared force, and so involves three electrons. We bound it by
means that involve only two. Nothing here needs a certificate.

* `Stein.lean` has the idea, and `Phase.lean` the bound, for any state. It is a quadratic form
  (`Form.lean`) in the density and its rate of change, plus a small price for *crowds*, which are
  places of an unusually high density.
* `Crowds.lean` and `Test.lean` prove the inequalities for a single configuration.
* `Currents.lean` and `Gram.lean` integrate by parts, and reduce all means to the two-body density
  matrix.
* `Flow.lean` and `Tails.lean` show that crowds are rare in the kicked Fermi sea, and `Energy.lean`
  deduces the upper bound for jellium. `Gaussians.lean` specialises it to Gaussians.
* The other files are calculus, mostly on a torus.

A *kernel* is a real Schwartz function, with which we smooth the density. Convolution, reflection
and differentiation act on its Fourier transform, or *symbol*, by simple algebra. So `eq_of_symbol`
and `simp` prove all our identities between kernels.
-/

open MeasureTheory Jellium.Math
open Complex (I)
open scoped Shortcuts SchwartzMap ComplexConjugate

noncomputable section

namespace Jellium.Brake

/-- The Fourier transform turns a convolution into a product. -/
theorem hat_convolution (f g : 𝓢(Space, ℂ)) (q : Space) :
    hat (f.convolution (.mul ℂ ℂ) g) q = hat f q * hat g q := by
  simp only [hat_eq_fourier]
  --> ⊢ FourierTransform.fourier … ((2 * Real.pi)⁻¹ • q) = FourierTransform.fourier (⇑f) ((2 * Real.pi)⁻¹ • q) * FourierTransform.fourier (⇑g) ((2 * Real.pi)⁻¹ • q)
  exact DFunLike.congr_fun (f.fourier_convolution _ g) _

/-- A Schwartz function is determined by its Fourier transform. -/
theorem eq_of_hat {f g : 𝓢(Space, ℂ)} (h : ∀ q, hat f q = hat g q) : ⇑f = g := funext fun x => by
  --> ⊢ f x = g x
  simpa [funext h, IsSchwartz.hat_hat ⟨g, rfl⟩] using (IsSchwartz.hat_hat ⟨f, rfl⟩ (-x)).symm

/-- A smooth and rapidly decreasing real function. -/
abbrev Kernel := 𝓢(Space, ℝ)

/-- The unit vector along an axis. -/
abbrev axis (a : Fin 3) : Space := .single a 1

/-- A kernel as a complex function. -/
def complexify : Kernel →L[ℝ] 𝓢(Space, ℂ) := SchwartzMap.postcompCLM Complex.ofRealCLM

/-- The Fourier transform of a kernel. -/
def symbol (q : Space) : Kernel →ₗ[ℝ] ℂ where
  toFun k := hat (complexify k) q
  map_add' k l := by
    --> ⊢ hat (⇑(complexify (k + l))) q = hat (⇑(complexify k)) q + hat (⇑(complexify l)) q
    rw [map_add]; /-> ⊢ hat (⇑(complexify k + complexify l)) q = hat (⇑(complexify k)) q + hat (⇑(complexify l)) q -/ exact hat_add (complexify k).integrable (complexify l).integrable q
  map_smul' c k := by rw [map_smul]; /-> ⊢ hat (⇑(c • complexify k)) q = (RingHom.id ℝ) c • hat (⇑(complexify k)) q -/ exact hat_const_mul c _ q

/-- The convolution of two kernels. -/
def convolution : Kernel →ₗ[ℝ] Kernel →ₗ[ℝ] Kernel :=
  .mk₂ ℝ (fun k l =>
      (SchwartzMap.convolution (.mul ℂ ℂ) (complexify k) (complexify l)).postcompCLM Complex.reCLM)
    (by simp) (by simp) (by simp) (by simp)

@[inherit_doc] scoped infixl:74 " ⋆ " => convolution

/-- The reflection of a kernel in the origin. -/
def mirror : Kernel →L[ℝ] Kernel := SchwartzMap.compCLMOfContinuousLinearEquiv ℝ (.neg ℝ)

/-- The derivative of a kernel along an axis. -/
def along (a : Fin 3) : Kernel →L[ℝ] Kernel := LineDeriv.lineDerivOpCLM ℝ _ (axis a)

@[inherit_doc] scoped notation "∂[" a "]" => along a

/-- Minus the Laplacian of a kernel. -/
def negLaplacian : Kernel →L[ℝ] Kernel := -∑ a, ∂[a] ∘L ∂[a]

variable (k l : Kernel) (a : Fin 3) (x q : Space)

theorem isSchwartz_kernel : IsSchwartz (k ·) := ⟨complexify k, rfl⟩

/-- Every real function of Schwartz's class comes from a `Kernel`. -/
theorem exists_kernel {f : Space → ℝ} (h : IsSchwartz (f ·)) : ∃ k : Kernel, ⇑k = f :=
  h.elim fun g hg => ⟨g.postcompCLM Complex.reCLM, funext fun x => by simp [hg]⟩

private theorem convolution_complexify :
    SchwartzMap.convolution (.mul ℂ ℂ) (complexify k) (complexify l) x =
      (∫ y, k y * l (x - y) : ℝ) := by
  simp [SchwartzMap.convolution_apply, convolution_def, complexify, ← integral_complex_ofReal]

theorem convolution_apply : (k ⋆ l) x = ∫ y, k y * l (x - y) :=
  congrArg Complex.re (convolution_complexify k l x)

@[simp] theorem mirror_apply : mirror k x = k (-x) := rfl
theorem along_apply : ∂[a] k x = fderiv ℝ k x (axis a) := rfl
theorem symbol_apply : symbol q k = hat (k ·) q := rfl

theorem negLaplacian_eq : negLaplacian k = -∑ a, ∂[a] (∂[a] k) := by simp [negLaplacian]

/-! ### Fourier transforms -/

@[simp]
theorem symbol_convolution : symbol q (k ⋆ l) = symbol q k * symbol q l := by
  simp only [symbol_apply, convolution_apply, ← convolution_complexify]
  --> ⊢ hat (fun x => (((SchwartzMap.convolution (ContinuousLinearMap.mul ℂ ℂ)) (complexify k)) (complexify l)) x) q = hat (fun x => ↑(k x)) q * hat (fun x => ↑(l x)) q
  exact hat_convolution ..

@[simp]
theorem symbol_mirror : symbol q (mirror k) = conj (symbol q k) := by
  simp [symbol_apply, conj_hat, ← hat_comp_neg]

@[simp]
theorem symbol_along : symbol q (∂[a] k) = I * q a * symbol q k := by
  refine .trans (congrArg (hat · q) (funext fun x => ?_))
    ((hat_lineDerivOp (complexify k) (axis a) q).trans ?_)
  --> x : Space  ⊢ (complexify (∂[a] k)) x = (LineDeriv.lineDerivOp (axis a) (complexify k)) x
  · exact DFunLike.congr_fun (Complex.ofRealCLM.hasFDerivAt.comp x (k.hasFDerivAt x)).fderiv.symm _
  --> ⊢ I * ↑(inner ℝ q (axis a)) * hat (⇑(complexify k)) q = I * ↑(q.ofLp a) * (symbol q) k
  · simp [EuclideanSpace.inner_single_right, symbol]

@[simp]
theorem symbol_negLaplacian : symbol q (negLaplacian k) = ‖q‖ ^ 2 * symbol q k := by
  rw [← Complex.ofReal_pow, EuclideanSpace.real_norm_sq_eq]
  --> ⊢ (symbol q) (negLaplacian k) = ↑(∑ i, q.ofLp i ^ 2) * (symbol q) k
  simp [negLaplacian_eq, Fin.sum_univ_three]
  --> ⊢ -(I * ↑(q.ofLp 2) * (I * ↑(q.ofLp 2) * (symbol q) k)) + (-(I * ↑(q.ofLp 1) * (I * ↑(q.ofLp 1) * (symbol q) k)) + -(I * ↑(q.ofLp 0) * (I * ↑(q.ofLp 0) * (symbol q) k))) = (↑(q.ofLp 0) ^ 2 + ↑(q.ofLp 1) ^ 2 + ↑(q.ofLp 2) ^ 2) * (symbol q) k
  grind [Complex.I_sq]

theorem integral_eq_symbol : (∫ x, k x : ℝ) = symbol 0 k := by
  simp [symbol_apply, hat, fourierWave, integral_complex_ofReal]

theorem isSchwartz_symbol : IsSchwartz (symbol · k) := (isSchwartz_kernel k).hat

/-- Parseval's formula. -/
theorem integral_kernel_mul {f : Space → ℂ} (hf : Integrable f) :
    ∫ r, k r * f r = (((2 * Real.pi) ^ 3)⁻¹ : ℝ) * ∫ q, symbol (-q) k * hat f q := by
  rw [← integral_hat_mul (isSchwartz_symbol k).integrable.comp_neg hf, ← integral_const_mul]
  --> ⊢ ∫ (r : Space), ↑(k r) * f r = ∫ (a : Space), ↑((2 * Real.pi) ^ 3)⁻¹ * (hat (fun t => (symbol (-t)) k) a * f a)
  simp [symbol_apply, hat_comp_neg, (isSchwartz_kernel k).hat_hat, mul_assoc]

variable {k l} in
/-- A kernel is determined by its Fourier transform. -/
theorem eq_of_symbol (h : ∀ q, symbol q k = symbol q l) : k = l :=
  SchwartzMap.ext fun x => Complex.ofReal_injective (congrFun (eq_of_hat h) x)

attribute [irreducible] symbol convolution mirror along negLaplacian

/-! ### Identities between kernels -/

@[simp]
theorem integral_along : ∫ x, ∂[a] k x = 0 :=
  Complex.ofReal_injective (by simp [integral_eq_symbol])

theorem integral_convolution : ∫ x, (k ⋆ l) x = (∫ x, k x) * ∫ x, l x :=
  Complex.ofReal_injective (by simp [integral_eq_symbol])

theorem convolution_comm : k ⋆ l = l ⋆ k := eq_of_symbol fun _ => by simp [mul_comm]

theorem convolution_assoc (m : Kernel) : k ⋆ l ⋆ m = k ⋆ (l ⋆ m) :=
  eq_of_symbol fun _ => by simp [mul_assoc]

theorem along_convolution : ∂[a] (k ⋆ l) = k ⋆ ∂[a] l :=
  eq_of_symbol fun _ => by simp [mul_left_comm]

theorem along_comm (b : Fin 3) : ∂[a] (∂[b] k) = ∂[b] (∂[a] k) :=
  eq_of_symbol fun _ => by simp only [symbol_along]; /-> ⊢ I * ↑(x✝.ofLp a) * (I * ↑(x✝.ofLp b) * (symbol x✝) k) = I * ↑(x✝.ofLp b) * (I * ↑(x✝.ofLp a) * (symbol x✝) k) -/ ring

@[simp]
theorem mirror_convolution : mirror (k ⋆ l) = mirror k ⋆ mirror l := eq_of_symbol (by simp)

@[simp] theorem mirror_along : mirror (∂[a] k) = -∂[a] (mirror k) := eq_of_symbol (by simp)
@[simp] theorem mirror_mirror : mirror (mirror k) = k := eq_of_symbol (by simp)

/-- `∂[a] k` is the derivative of `k` on every line along the axis `a`. -/
theorem hasDerivAt_along (t : ℝ) :
    HasDerivAt (fun t : ℝ => k (x + t • axis a)) (∂[a] k (x + t • axis a)) t := by
  simpa [along_apply, Function.comp_def] using
    (k.hasFDerivAt _).comp_hasDerivAt t (((hasDerivAt_id' t).smul_const (axis a)).const_add x)

end Jellium.Brake

end

end Jellium.Upper.Brake.Kernel

section Jellium.Upper.Brake.Heat

/-!
# Radial kernels, and heat kernels

The numerics build the brake and all its windows from heat kernels. The one for the time `τ` is the
normalised Gaussian with the transform `exp (-τ q²)`. These are closed under convolution and, up to
a constant, under products. If we allow a quadratic in `q²` in front of the transform (`heatPoly`),
we can also multiply their derivatives. So every kernel in our bound has a closed form, both in
space and as a transform.

## Main statements

* `symbol_heatPoly` and `isRadial_heatPoly` are these two forms.
* `heat_convolution`, `heat_mul_heat` and `heat_products` are the rules of calculation.
-/

open MeasureTheory Finset Real Jellium.Math
open scoped Shortcuts

noncomputable section

namespace Jellium.Brake

/-- The kernel `k` is the function `φ 0` of the squared distance, and `φ n` is the derivative `n` of
that function. -/
structure IsRadial (k : Kernel) (φ : ℕ → ℝ → ℝ) : Prop where
  eq (x : Space) : k x = φ 0 (‖x‖ ^ 2)
  deriv (n : ℕ) (s : ℝ) : HasDerivAt (φ n) (φ (n + 1) s) s

variable {k l : Kernel} {φ ψ : ℕ → ℝ → ℝ} {σ τ : ℝ}

namespace IsRadial

theorem sum {s : Finset ℕ} {k : ℕ → Kernel} {φ : ℕ → ℕ → ℝ → ℝ}
    (h : ∀ i ∈ s, IsRadial (k i) (φ i)) : IsRadial (∑ i ∈ s, k i) fun n t => ∑ i ∈ s, φ i n t :=
  ⟨fun x => by simpa using sum_congr rfl fun i hi => (h i hi).eq x,
    fun n t => .fun_sum fun i hi => (h i hi).deriv n t⟩

variable (h : IsRadial k φ) (a b : Fin 3) (x : Space)
include h

theorem add (h' : IsRadial l ψ) : IsRadial (k + l) fun n s => φ n s + ψ n s :=
  ⟨fun x => congrArg₂ _ (h.eq x) (h'.eq x), fun n s => (h.deriv n s).add (h'.deriv n s)⟩

theorem smul (c : ℝ) : IsRadial (c • k) fun n s => c * φ n s :=
  ⟨fun x => congrArg (c * ·) (h.eq x), fun n s => (h.deriv n s).const_mul c⟩

theorem even : mirror k = k := by ext; /-> x✝ : Space  ⊢ (mirror k) x✝ = k x✝ -/ simp [h.eq]

private theorem line (n : ℕ) :
    HasDerivAt (fun t : ℝ => φ n (‖x + t • axis a‖ ^ 2)) (2 * x a * φ (n + 1) (‖x‖ ^ 2)) 0 :=
  ((h.deriv n _).comp 0 (((hasDerivAt_id' 0).smul_const (axis a)).const_add x).norm_sq).congr_deriv
    (by simp [EuclideanSpace.inner_single_right, mul_comm])

/-- The gradient of a radial kernel. -/
theorem along_eq : ∂[a] k x = 2 * x a * φ 1 (‖x‖ ^ 2) :=
  .symm <| (h.line a x 0).unique (by simpa [h.eq] using hasDerivAt_along k a x 0)

/-- The second derivatives of a radial kernel. -/
theorem hessian_eq :
    ∂[a] (∂[b] k) x = 4 * (x a * x b) * φ 2 (‖x‖ ^ 2) + if a = b then 2 * φ 1 (‖x‖ ^ 2) else 0 := by
  have key := hasDerivAt_along (∂[b] k) a x 0
  --> key : HasDerivAt (fun t => (∂[b] k) (x + t • axis a)) ((∂[a] (∂[b] k)) (x + 0 • axis a)) 0
  simp only [h.along_eq, zero_smul, add_zero] at key
  --> key : HasDerivAt (fun t => 2 * (x + t • axis a).ofLp b * φ 1 (‖x + t • axis a‖ ^ 2)) ((∂[a] (∂[b] k)) x) 0
  rw [key.unique
    ((((hasDerivAt_mul_const (axis a b)).const_add (x b)).const_mul 2).mul (h.line a x 1))]
  --> ⊢ 2 * (axis a).ofLp b * φ 1 (‖x + 0 • axis a‖ ^ 2) + 2 * (x.ofLp b + 0 * (axis a).ofLp b) * (2 * x.ofLp a * φ (1 + 1) (‖x‖ ^ 2)) = …
  simp; /-> ⊢ (if b = a then 2 * φ 1 (‖x‖ ^ 2) else 0) + 2 * x.ofLp b * (2 * x.ofLp a * φ 2 (‖x‖ ^ 2)) = … -/ grind

/-- Minus the Laplacian of a radial kernel is radial. In `s = r²` it is `-4 s φ'' - 6 φ'`. -/
theorem negLaplacian :
    IsRadial (negLaplacian k) fun n s => -4 * s * φ (n + 2) s - (6 + 4 * n) * φ (n + 1) s where
  eq x := by
    --> ⊢ (Brake.negLaplacian k) x = -4 * ‖x‖ ^ 2 * φ (0 + 2) (‖x‖ ^ 2) - (6 + 4 * ↑0) * φ (0 + 1) (‖x‖ ^ 2)
    simp [negLaplacian_eq, h.hessian_eq, Fin.sum_univ_three, EuclideanSpace.real_norm_sq_eq]; ring
  deriv n s :=
    (((hasDerivAt_const_mul _).mul (h.deriv ..)).sub ((h.deriv ..).const_mul _)).congr_deriv
      (by push_cast; /-> ⊢ -4 * φ (n + 2) s + -4 * s * φ (n + 2 + 1) s - (6 + 4 * ↑n) * φ (n + 1 + 1) s = -4 * s * φ (n + 1 + 2) s - (6 + 4 * (↑n + 1)) * φ (n + 1 + 1) s -/ ring)

end IsRadial

/-! ### Heat kernels -/

/-- The peak `(4 π τ) ^ (-3 / 2)` of the heat kernel after the time `τ`. -/
def heatPeak (τ : ℝ) : ℝ := (gaussianMass (4 * τ)⁻¹)⁻¹

/-- The heat kernel after the time `τ > 0`, which is `heatPeak τ * exp (-r² / 4 τ)`. -/
def heat (τ : ℝ) : Kernel :=
  heatPeak τ • Function.invFun (fun k : Kernel => ⇑k) (gaussian (4 * τ)⁻¹)

/-- The kernel with the transform `(c₀ + c₁ q² + c₂ q⁴) exp (-τ q²)`. -/
def heatPoly (τ : ℝ) (c : ℕ → ℝ) : Kernel := ∑ p ∈ range 3, c p • negLaplacian^[p] (heat τ)

/-- In `s = r²`, the derivative `n` of `heatPoly τ c` is the heat kernel times a quadratic. This is
its coefficient of `s ^ p`, if `a = 1 / 4 τ`. -/
def heatPolyCoeff (a : ℝ) (c : ℕ → ℝ) (n p : ℕ) : ℝ :=
  (-a) ^ n * if p = 0 then c 0 + (6 + 4 * n) * a * (c 1 + (10 + 4 * n) * a * c 2)
    else if p = 1 then -4 * a ^ 2 * (c 1 + 2 * (10 + 4 * n) * a * c 2) else 16 * a ^ 4 * c 2

variable (hτ : 0 < τ)
include hτ

theorem heatPeak_pos : 0 < heatPeak τ := inv_pos.2 (gaussianMass_pos (by positivity))

theorem heat_apply (x : Space) : heat τ x = heatPeak τ * gaussian (4 * τ)⁻¹ x :=
  congrArg (_ * · x) (Function.invFun_eq (exists_kernel (isSchwartz_gaussian (by positivity))))

attribute [irreducible] heat

theorem heat_pos (x : Space) : 0 < heat τ x :=
  heat_apply hτ x ▸ mul_pos (heatPeak_pos hτ) (gaussian_pos ..)

theorem symbol_heat (q : Space) : symbol q (heat τ) = gaussian τ q := by
  have pos : 0 < (4 * τ)⁻¹ := by positivity
  simp only [symbol_apply, heat_apply hτ, Complex.ofReal_mul, hat_const_mul, hat_gaussian pos]
  --> ⊢ ↑(heatPeak τ) * (↑(gaussianMass (4 * τ)⁻¹) * ↑(gaussian (4 * (4 * τ)⁻¹)⁻¹ q)) = ↑(gaussian τ q)
  norm_cast
  --> ⊢ heatPeak τ * (gaussianMass (4 * τ)⁻¹ * gaussian (4 * (4 * τ)⁻¹)⁻¹ q) = gaussian τ q
  rw [heatPeak, inv_mul_cancel_left₀ (gaussianMass_pos pos).ne']
  --> ⊢ gaussian (4 * (4 * τ)⁻¹)⁻¹ q = gaussian τ q
  field_simp

theorem integral_heat : ∫ x, heat τ x = 1 :=
  Complex.ofReal_injective (by simp [integral_eq_symbol, symbol_heat hτ, gaussian])

theorem isRadial_heat :
    IsRadial (heat τ) fun n s => heatPeak τ * (-(4 * τ)⁻¹) ^ n * exp (-(4 * τ)⁻¹ * s) :=
  ⟨by simp [heat_apply hτ, gaussian],
    fun n s => ((hasDerivAt_const_mul _).exp.const_mul _).congr_deriv (by ring)⟩

/-- The transform of a heat kernel with a quadratic factor. -/
theorem symbol_heatPoly (c : ℕ → ℝ) (q : Space) :
    symbol q (heatPoly τ c) = (∑ p ∈ range 3, c p * ((‖q‖ ^ 2) ^ p * exp (-τ * ‖q‖ ^ 2)) : ℝ) := by
  simp [heatPoly, sum_range_succ, symbol_heat hτ, gaussian, sq, mul_assoc]

/-- A heat kernel with a quadratic factor, in space. -/
theorem isRadial_heatPoly (c : ℕ → ℝ) : IsRadial (heatPoly τ c) fun n s =>
    ∑ p ∈ range 3, heatPeak τ * heatPolyCoeff (4 * τ)⁻¹ c n p * (s ^ p * exp (-(4 * τ)⁻¹ * s)) := by
  have h := isRadial_heat hτ
  --> h : IsRadial (heat τ) fun n s => heatPeak τ * (-(4 * τ)⁻¹) ^ n * rexp (-(4 * τ)⁻¹ * s)
  convert ((h.smul (c 0)).add (h.negLaplacian.smul (c 1))).add
      (h.negLaplacian.negLaplacian.smul (c 2)) using 3 <;>
    simp [heatPoly, heatPolyCoeff, sum_range_succ]
  --> x✝¹ : ℕ  ⊢ (long)
  ring

/-- The first two derivatives of a heat kernel are below a Gaussian of twice its variance. -/
theorem abs_along_heat_le (a b : Fin 3) (x : Space) :
    letI C := heatPeak τ * max √(1 / (2 * τ)) (2 / τ) * gaussian (8 * τ)⁻¹ x
    |∂[b] (heat τ) x| ≤ C ∧ |∂[a] (∂[b] (heat τ)) x| ≤ C := by
  have pos := heatPeak_pos hτ
  --> pos : 0 < heatPeak τ
  have coordinate (a) : |x a| ≤ ‖x‖ := PiLp.norm_apply_le x a
  -- Half of the exponent pays for the powers of the distance.
  have wide : (1 + ‖x‖ ^ 2 / (8 * τ)) * exp (-(4 * τ)⁻¹ * ‖x‖ ^ 2) ≤ gaussian (8 * τ)⁻¹ x := by
    grw [add_comm, add_one_le_exp, ← exp_add, gaussian, exp_le_exp]; /-> ⊢ ‖x‖ ^ 2 / (8 * τ) + -(4 * τ)⁻¹ * ‖x‖ ^ 2 ≤ -(8 * τ)⁻¹ * ‖x‖ ^ 2 -/ exact le_of_eq (by ring)
  grw [(isRadial_heat hτ).hessian_eq, (isRadial_heat hτ).along_eq, ← wide, abs_add_le,
    show ∀ y : ℝ, |if a = b then y else 0| ≤ |y| by intro; /-> ⊢ |if a = b then y✝ else 0| ≤ |y✝| -/ split <;> simp]
  --> ⊢ |2 * x.ofLp b * (heatPeak τ * (-(4 * τ)⁻¹) ^ 1 * rexp (-(4 * τ)⁻¹ * ‖x‖ ^ 2))| ≤ … * ((1 + ‖x‖ ^ 2 / (8 * τ)) * rexp (-(4 * τ)⁻¹ * ‖x‖ ^ 2)) ∧ |4 * (x.ofLp a * x.ofLp b) * (heatPeak τ * (-(4 * τ)⁻¹) ^ 2 * rexp (-(4 * τ)⁻¹ * ‖x‖ ^ 2))| + |2 * (heatPeak τ * (-(4 * τ)⁻¹) ^ 1 * rexp (-(4 * τ)⁻¹ * ‖x‖ ^ 2))| ≤ … * ((1 + ‖x‖ ^ 2 / (8 * τ)) * rexp (-(4 * τ)⁻¹ * ‖x‖ ^ 2))
  simp (disch := positivity) only [abs_mul, abs_pow, abs_neg, abs_of_pos]
  --> ⊢ 2 * |x.ofLp b| * (heatPeak τ * (4 * τ)⁻¹ ^ 1 * rexp (-(4 * τ)⁻¹ * ‖x‖ ^ 2)) ≤ … ∧ 4 * (|x.ofLp a| * |x.ofLp b|) * (heatPeak τ * (4 * τ)⁻¹ ^ 2 * rexp (-(4 * τ)⁻¹ * ‖x‖ ^ 2)) + 2 * (heatPeak τ * (4 * τ)⁻¹ ^ 1 * rexp (-(4 * τ)⁻¹ * ‖x‖ ^ 2)) ≤ …
  grw [coordinate, coordinate]
  --> ⊢ 2 * ‖x‖ * … ≤ … ∧ 4 * (‖x‖ * ‖x‖) * … + … ≤ …
  constructor
  --> ⊢ 2 * ‖x‖ * (heatPeak τ * (4 * τ)⁻¹ ^ 1 * rexp (-(4 * τ)⁻¹ * ‖x‖ ^ 2)) ≤ heatPeak τ * max (√(1 / (2 * τ))) (2 / τ) * ((1 + ‖x‖ ^ 2 / (8 * τ)) * rexp (-(4 * τ)⁻¹ * ‖x‖ ^ 2))
  · obtain ⟨c, hc, rfl⟩ : ∃ c > 0, τ = 1 / (2 * c ^ 2) :=
      ⟨√(1 / (2 * τ)), by positivity, by rw [sq_sqrt (by positivity)]; /-> ⊢ τ = 1 / (2 * (1 / (2 * τ))) -/ field⟩
    --> ⊢ 2 * ‖x‖ * (heatPeak (1 / (2 * c ^ 2)) * (4 * (1 / (2 * c ^ 2)))⁻¹ ^ 1 * rexp (-(4 * (1 / (2 * c ^ 2)))⁻¹ * ‖x‖ ^ 2)) ≤ heatPeak (1 / (2 * c ^ 2)) * max (√(1 / (2 * (1 / (2 * c ^ 2))))) (2 / (1 / (2 * c ^ 2))) * ((1 + ‖x‖ ^ 2 / (8 * (1 / (2 * c ^ 2)))) * rexp (-(4 * (1 / (2 * c ^ 2)))⁻¹ * ‖x‖ ^ 2))
    grw [← le_max_left, show 1 / (2 * (1 / (2 * c ^ 2))) = c ^ 2 by field, sqrt_sq hc.le]
    --> ⊢ … ≤ heatPeak (1 / (2 * c ^ 2)) * c * …
    field_simp
    --> ⊢ 2 ^ 2 * ‖x‖ * c * 8 ≤ 4 * (8 + 2 * ‖x‖ ^ 2 * c ^ 2)
    linarith [sq_nonneg (c * ‖x‖ - 2)]
  --> ⊢ 4 * (‖x‖ * ‖x‖) * (heatPeak τ * (4 * τ)⁻¹ ^ 2 * rexp (-(4 * τ)⁻¹ * ‖x‖ ^ 2)) + 2 * (heatPeak τ * (4 * τ)⁻¹ ^ 1 * rexp (-(4 * τ)⁻¹ * ‖x‖ ^ 2)) ≤ heatPeak τ * max (√(1 / (2 * τ))) (2 / τ) * ((1 + ‖x‖ ^ 2 / (8 * τ)) * rexp (-(4 * τ)⁻¹ * ‖x‖ ^ 2))
  · grw [← le_max_right]; field_simp; /-> ⊢ (‖x‖ ^ 2 + τ * 2) * 8 ≤ 4 * 2 * (τ * 8 + ‖x‖ ^ 2) -/ linarith

variable (hσ : 0 < σ) (x : Space)
include hσ

/-! ### Convolutions and products -/

theorem heat_convolution : heat τ ⋆ heat σ = heat (τ + σ) :=
  eq_of_symbol fun _ => by simp [symbol_heat, hτ, hσ, add_pos, gaussian_add]

/-- In a product of heat kernels, the inverse times add up. -/
theorem heat_mul_heat : heat τ x * heat σ x = heatPeak (τ + σ) * heat (τ * σ / (τ + σ)) x := by
  simp (disch := positivity) only [heat_apply]
  --> ⊢ heatPeak τ * gaussian (4 * τ)⁻¹ x * (heatPeak σ * gaussian (4 * σ)⁻¹ x) = heatPeak (τ + σ) * (heatPeak (τ * σ / (τ + σ)) * gaussian (4 * (τ * σ / (τ + σ)))⁻¹ x)
  rw [mul_mul_mul_comm, ← gaussian_add, ← mul_assoc]
  --> ⊢ heatPeak τ * heatPeak σ * gaussian ((4 * τ)⁻¹ + (4 * σ)⁻¹) x = heatPeak (τ + σ) * heatPeak (τ * σ / (τ + σ)) * …
  simp (disch := positivity) only [heatPeak, gaussianMass, ← mul_inv, ← mul_pow, ← sqrt_mul]
  --> ⊢ (√(π / (4 * τ)⁻¹ * (π / (4 * σ)⁻¹)) ^ 3)⁻¹ * gaussian ((4 * τ)⁻¹ + (4 * σ)⁻¹) x = (√(π / (4 * (τ + σ))⁻¹ * (π / (4 * (τ * σ / (τ + σ)))⁻¹)) ^ 3)⁻¹ * …
  exact congrArg₂ (fun a b => (√a ^ 3)⁻¹ * gaussian b x) (by field) (by field)

omit hτ hσ in
/-- The transform of a product with four derivatives is a Gaussian mean of a quartic in two momenta,
whose sum is `q`. It is a polynomial in `q²`, with this coefficient `p`. The time is the sum of
those of the two factors. -/
def quartic (time linear lead : ℝ) (p : ℕ) : ℝ :=
  heatPeak time *
    if p = 0 then 15 / (2 * time) ^ 2 else if p = 1 then linear / (2 * time) else lead ^ 2

/-- The two products with four derivatives that we need: that of two Hessians, and that of a heat
kernel with the double Laplacian of another. -/
theorem heat_products :
    letI y := τ * σ / (τ + σ) ^ 2; letI z := (τ / (τ + σ)) ^ 2
    ∑ b, ∑ a, ∂[a] (∂[b] (heat τ)) x * ∂[a] (∂[b] (heat σ)) x =
      heatPoly (τ * σ / (τ + σ)) (quartic (τ + σ) (1 - 10 * y) y) x ∧
    heat τ x * negLaplacian (negLaplacian (heat σ)) x =
      heatPoly (τ * σ / (τ + σ)) (quartic (τ + σ) (10 * z) z) x := by
  have pos : 0 < τ * σ / (τ + σ) := by positivity
  have product := eq_div_of_mul_eq (heat_pos pos x).ne' (heat_mul_heat hτ hσ x).symm
  --> product : heatPeak (τ + σ) = (heat τ) x * (heat σ) x / (heat (τ * σ / (τ + σ))) x
  have peak := heatPeak_pos pos
  --> peak : 0 < heatPeak (τ * σ / (τ + σ))
  simp only [(isRadial_heatPoly pos _).eq, (isRadial_heat hτ).hessian_eq,
    (isRadial_heat hσ).hessian_eq, (isRadial_heat hσ).negLaplacian.negLaplacian.eq, heatPolyCoeff,
    quartic, product, heat_apply, hτ, hσ, pos, gaussian]
  generalize exp (-(4 * τ)⁻¹ * _) = A, exp (-(4 * σ)⁻¹ * _) = B
  --> A B : ℝ  ⊢ (long)
  have := exp_pos (-(4 * (τ * σ / (τ + σ)))⁻¹ * ‖x‖ ^ 2)
  --> this : 0 < rexp (-(4 * (τ * σ / (τ + σ)))⁻¹ * ‖x‖ ^ 2)  ⊢ (long)
  generalize exp _ = C at this ⊢
  --> C : ℝ;  this : 0 < C  ⊢ (long)
  constructor <;>
    simp [sum_range_succ, Fin.sum_univ_three, EuclideanSpace.real_norm_sq_eq] <;> field

end Jellium.Brake

end

end Jellium.Upper.Brake.Heat

section Jellium.Upper.Brake.Form

/-!
# Quadratic forms in the density and its rate of change

We shall bound the cost of the brake by the mean of `ρ F₀ ρ + 2 ρ F₁ ρ' + ρ' F₂ ρ'`. Here
`ρ' = dρ/dt` is minus the divergence of the current, and the three kernels act by convolution. We
call them the *rows* of the form, so that row `j` has `j` currents. This file defines what pairs of
different electrons add to that mean, `F.value (pairIntegral γ) h`, in terms of the two-body density
matrix `γ`.

A current is the derivative of a density matrix by the separation of an electron's two places, in
the ket and in the bra. We replace that derivative by a difference with the step `h`, which tends to
zero only after the system has become infinite. So we never need to know that the derivatives of the
density matrices converge.
-/

open MeasureTheory Filter Topology Jellium.Math Jellium.Kick
open Complex (I)
open scoped Shortcuts RealInnerProductSpace

noncomputable section

namespace Jellium.Brake

/-- The central difference at the origin, with the step `h` along the axis `a`. -/
def centralDiff {E : Type} [AddCommGroup E] [Module ℝ E] (h : ℝ) (a : Fin 3) (f : Space → E) : E :=
  (2 * h)⁻¹ • (f (h • axis a) - f (-h • axis a))

/-- By the mean value theorem, a central difference is the derivative at some point within its
step. -/
theorem exists_centralDiff_eq {f : Space → ℝ} {f' : ℝ → ℝ} {a : Fin 3} {h : ℝ} (pos : 0 < h)
    (hf : ∀ t, HasDerivAt (fun t : ℝ => f (t • axis a)) (f' t) t) :
    ∃ t, ‖t‖ ≤ h ∧ centralDiff h a f = f' t :=
  (exists_hasDerivAt_eq_slope _ _ (neg_lt_self pos) (HasDerivAt.continuousOn fun _ _ => hf _)
    fun _ _ => hf _).imp
    fun _ h => ⟨(abs_lt.2 h.1).le, by rw [h.2, centralDiff, smul_eq_mul]; /-> ⊢ (2 * h✝)⁻¹ * (f (h✝ • axis a) - f (-h✝ • axis a)) = (f (h✝ • axis a) - f (-h✝ • axis a)) / (h✝ - -h✝) -/ ring⟩

/-- The chain rule for a point that moves `c` times as fast. We use it for the middle of an
electron's two places, where `c = 1 / 2`. -/
theorem hasDerivAt_halfway {E : Type} [NormedAddCommGroup E] [NormedSpace ℝ E] {f f' : Space → E}
    {x v : Space} (h : ∀ t, HasDerivAt (fun t : ℝ => f (x + t • v)) (f' (x + t • v)) t) (c t : ℝ) :
    HasDerivAt (fun t : ℝ => f (x + c • t • v)) (c • f' (x + c • t • v)) t := by
  simpa [Function.comp_def, mul_smul] using (h _).scomp t ((hasDerivAt_id' t).const_mul c)

/-- Second differences of a kernel tend to its second derivatives. -/
theorem tendsto_centralDiff_centralDiff (k : Kernel) (a b : Fin 3) (c d : ℝ) :
    Tendsto (fun h => centralDiff h a fun s => centralDiff h b fun s' => k (c • s + d • s'))
      (𝓝[>] 0) (𝓝 (c * (d * ∂[b] (∂[a] k) 0))) := by
  have slope (k a x) := hasDerivAt_halfway (hasDerivAt_along k a x)
  -- Apply the mean value theorem along each axis in turn.
  --> slope : ∀ (k : Kernel) (a : Fin 3) (x : Space) (c t : ℝ), HasDerivAt (fun t => k (x + c • t • axis a)) (c • (∂[a] k) (x + c • t • axis a)) t
  have mean (h : ℝ) (pos : 0 < h) : ∃ p : ℝ × ℝ, ‖p‖ ≤ h ∧
      (centralDiff h a fun s => centralDiff h b fun s' => k (d • s' + c • s)) =
        c * (d * ∂[b] (∂[a] k) (c • p.1 • axis a + d • p.2 • axis b)) := by
    obtain ⟨s, hs, first⟩ :=
      exists_centralDiff_eq (f := fun s => centralDiff h b fun s' => k (d • s' + c • s)) pos
        fun t => ((slope k a _ c t).fun_sub (slope k a _ c t)).const_mul _
    --> s : ℝ;  hs : ‖s‖ ≤ h
    --> first : (centralDiff h a fun s => centralDiff h b fun s' => k (d • s' + c • s)) = (2 * h)⁻¹ * (c • (∂[a] k) (d • h • axis b + c • s • axis a) - c • (∂[a] k) (d • -h • axis b + c • s • axis a))
    obtain ⟨t, ht, second⟩ :=
      exists_centralDiff_eq (f := fun s' => ∂[a] k (c • s • axis a + d • s')) pos (slope _ b _ d)
    --> t : ℝ;  ht : ‖t‖ ≤ h
    --> second : (centralDiff h b fun s' => (∂[a] k) (c • s • axis a + d • s')) = d • (∂[b] (∂[a] k)) (c • s • axis a + d • t • axis b)
    refine ⟨(s, t), max_le hs ht, first.trans (.trans ?_ (congrArg _ second))⟩
    --> ⊢ (2 * h)⁻¹ * (c • (∂[a] k) (d • h • axis b + c • s • axis a) - c • (∂[a] k) (d • -h • axis b + c • s • axis a)) = c * centralDiff h b fun s' => (∂[a] k) (c • s • axis a + d • s')
    simp only [centralDiff, add_comm (d • _), smul_eq_mul]
    --> ⊢ (2 * h)⁻¹ * (c * (∂[a] k) (c • s • axis a + d • h • axis b) - c * (∂[a] k) (c • s • axis a + d • -h • axis b)) = c * ((2 * h)⁻¹ * ((∂[a] k) (c • s • axis a + d • h • axis b) - (∂[a] k) (c • s • axis a + d • -h • axis b)))
    ring
  -- The intermediate point tends to the origin.
  choose! p small eq using mean
  --> p : ℝ → ℝ × ℝ;  small : ∀ (h : ℝ), 0 < h → ‖p h‖ ≤ h
  --> eq : ∀ (h : ℝ), 0 < h → (centralDiff h a fun s => centralDiff h b fun s' => k (d • s' + c • s)) = c * (d * (∂[b] (∂[a] k)) (c • (p h).1 • axis a + d • (p h).2 • axis b))
  simp only [add_comm (c • _)]
  --> ⊢ Tendsto (fun h => centralDiff h a fun s => centralDiff h b fun s' => k (d • s' + c • s)) (𝓝[>] 0) (𝓝 (c * (d * (∂[b] (∂[a] k)) 0)))
  exact ((Continuous.tendsto'
    (f := fun p : ℝ × ℝ => c * (d * ∂[b] (∂[a] k) (c • p.1 • axis a + d • p.2 • axis b)))
    (by fun_prop) 0 _ (by simp)).comp
    (squeeze_zero_norm' (eventually_nhdsWithin_of_forall small) nhdsWithin_le_nhds)).congr'
    (eventually_nhdsWithin_of_forall fun h pos => (eq h pos).symm)

/-- The three kernels of the form `ρ F₀ ρ + 2 ρ F₁ ρ' + ρ' F₂ ρ'`, where `ρ' = dρ/dt`. -/
abbrev Form := Fin 3 → Kernel

/-- The two-body density matrix `γ`, integrated against the kernel `k` of the distance. One electron
is displaced by `s` in the bra, and the other by `s'` in the ket. We take the real part for `c = 1`,
and the imaginary part for `c = I`. -/
def pairIntegral (γ : Dipole → Dipole → ℂ) (c : ℂ) (s s' : Space) (k : Kernel) : ℝ :=
  ∫ r, ⟪c, γ ((r, r) + centred (-s)) (centred s')⟫ * k r

/-- The value of a form, where `G` is `pairIntegral γ` or its analogue on a torus. Each current
gives a difference with the step `h`, and its divergence is moved onto the kernel. -/
def Form.value (F : Form) (G : ℂ → Space → Space → Kernel → ℝ) (h : ℝ) : ℝ :=
  G 1 0 0 (F 0) - 2 * ∑ a, centralDiff h a (G I 0 · (∂[a] (F 1))) -
    ∑ a, ∑ b, centralDiff h a fun s => centralDiff h b (G 1 s · (∂[a] (∂[b] (F 2))))

/-- The symmetry that we need of a form. An electron's own momentum `p` adds `κ p²` to it. -/
structure Form.IsIsotropic (F : Form) (κ : ℝ) : Prop where
  nonneg : 0 ≤ κ
  /-- The mixed row is even, so a single electron adds nothing to it. -/
  even : mirror (F 1) = F 1
  /-- At the origin, the Hessian of the last row is `-κ` times the identity. -/
  second : ∀ a b, ∂[a] (∂[b] (F 2)) 0 = if a = b then -κ else 0

end Jellium.Brake

end

end Jellium.Upper.Brake.Form

section Jellium.Upper.Brake.Wrap

/-!
# Wrapping a function around the torus

Our states live on tori, but our kernels live in all of space. We *wrap* or periodise a function by
adding up all its translates by the periods. This respects order, derivatives and convolutions, so
most identities between kernels hold exactly on every torus. Only products need a limit, which is in
`Large.lean`.

The torus has `n` cells along each of the edges `e k`, and `region e n` is one copy of it. All sums
converge by comparison with `falloff`.

## Main statements

* `hasDerivAt_wrap`: wrapping commutes with derivatives.
* `Falls.integral_wrap_smul`: an integral over the torus unfolds to one over all of space.
* `integral_wrap_mul_wrap`: wrapping commutes with convolution.
-/

open MeasureTheory Filter Topology Jellium.Math
open scoped Shortcuts SchwartzMap

noncomputable section

namespace Jellium.Brake

variable (e : Fin 3 → Space) (n : ℕ) {E : Type} [NormedAddCommGroup E]

/-- The periods `n • e k` span space. -/
class IsTorus : Prop where
  volume_pos : 0 < cellVolume e
  size_pos : 0 < n

instance : IsCompactMeasure (volume.restrict (region e n)) :=
  ⟨_, isCompact_region e n, ae_restrict_mem (isCompact_region e n).measurableSet⟩

/-- The sum of the translates of `f` by the periods. -/
def wrap (f : Space → E) (x : Space) : E := ∑' m, f (x + latticeVector e n m)

/-- The weight `1 / (1 + r)⁴`. It is integrable, and a translation changes it only by a bounded
factor. -/
def falloff (x : Space) : ℝ := ((1 + ‖x‖) ^ 4)⁻¹

/-- `f` is continuous, and falls like `1 / r⁴`. -/
structure Falls (f : Space → E) : Prop where
  continuous : Continuous f
  le : ∃ C ≥ 0, ∀ x, ‖f x‖ ≤ C * falloff x

variable {e n} {f : Space → E} {g : Space → ℝ} (x y : Space) (k l : Kernel)

theorem falloff_pos : 0 < falloff x := by unfold falloff; positivity
theorem falloff_le_one : falloff x ≤ 1 := inv_le_one_of_one_le₀ (one_le_pow₀ (by simp))

variable {x y} in
theorem falloff_le {c : ℝ} (h : 1 + ‖y‖ ≤ c * (1 + ‖x‖)) : falloff x ≤ c ^ 4 * falloff y := by
  rw [falloff, falloff, le_mul_inv_iff₀ (by positivity), inv_mul_le_iff₀' (by positivity),
    ← mul_pow]
  --> ⊢ (1 + ‖y‖) ^ 4 ≤ (c * (1 + ‖x‖)) ^ 4
  gcongr

/-- Peetre's inequality. -/
theorem falloff_add_le : falloff (x + y) ≤ (1 + ‖x‖) ^ 4 * falloff y :=
  falloff_le (by nlinarith [norm_le_add_norm_add' x y, norm_nonneg x, norm_nonneg (x + y)])

theorem falls_falloff : Falls falloff :=
  ⟨.inv₀ (by fun_prop) fun _ => by positivity, 1, zero_le_one,
    fun x => by simp [abs_of_pos (falloff_pos x)]⟩

/-- Every Schwartz function falls like `1 / r⁴`. -/
theorem falls [NormedSpace ℝ E] (f : 𝓢(Space, E)) : Falls f :=
  ⟨f.continuous, _, abs_nonneg _, fun x =>
    (le_mul_inv_iff₀' (by positivity)).2 <| norm_iteratedFDeriv_zero (𝕜 := ℝ) (f := f) ▸
      (f.one_add_le_sup_seminorm_apply (𝕜 := ℝ) (m := (4, 0)) le_rfl le_rfl x).trans
        (le_abs_self _)⟩

theorem Falls.integrable (h : Falls f) : Integrable f :=
  have ⟨C, _, le⟩ := h.le
  ((integrable_one_add_norm (r := 4) (by simp; norm_num)).const_mul C).mono'
    h.continuous.aestronglyMeasurable (.of_forall fun x => by simpa [falloff] using le x)

/-! ### Symmetries, which need no convergence -/

theorem periodic_wrap (f : Space → E) : IsLatticePeriodic e n (wrap e n f) := fun m x => by
  --> ⊢ wrap e n f (x + (latticeVector e ↑n) m) = wrap e n f x
  simp only [wrap, add_assoc, ← map_add]
  --> ⊢ ∑' (m_1 : Fin 3 → ℤ), f (x + (latticeVector e ↑n) (m + m_1)) = ∑' (m : Fin 3 → ℤ), f (x + (latticeVector e ↑n) m)
  exact (Equiv.addLeft m).tsum_eq fun m => f (x + latticeVector e n m)

@[simp]
theorem wrap_add_period (m : Fin 3 → ℤ) : wrap e n f (x + latticeVector e n m) = wrap e n f x :=
  periodic_wrap f m x

@[simp]
theorem wrap_add_period_sub (m : Fin 3 → ℤ) :
    wrap e n f (x + latticeVector e n m - y) = wrap e n f (x - y) := by
  simp [add_sub_right_comm]

@[simp]
theorem wrap_sub_add_period (m : Fin 3 → ℤ) :
    wrap e n f (x - (y + latticeVector e n m)) = wrap e n f (x - y) := by
  rw [← wrap_add_period_sub x _ m, add_sub_add_right_eq_sub]

theorem wrap_mirror : wrap e n (mirror k) x = wrap e n k (-x) := by
  rw [wrap, ← tsum_comp_neg]
  --> ⊢ ∑' (d : Fin 3 → ℤ), (mirror k) (x + (latticeVector e ↑n) (-d)) = wrap e n (⇑k) (-x)
  simp [wrap, add_comm]

@[simp] theorem wrap_neg : wrap e n ⇑(-k) x = -wrap e n k x := tsum_neg
@[simp] theorem wrap_smul (c : ℝ) : wrap e n ⇑(c • k) x = c * wrap e n k x := tsum_mul_left

theorem wrap_nonneg (h : ∀ x, 0 ≤ g x) (x : Space) : 0 ≤ wrap e n g x := tsum_nonneg fun _ => h _

variable {k} in
theorem wrap_sub_comm (h : mirror k = k) (x y : Space) :
    wrap e n k (x - y) = wrap e n k (y - x) := by
  rw [← neg_sub, ← wrap_mirror, h]

variable {k} in
theorem wrap_zero_of_odd (h : mirror k = -k) : wrap e n k 0 = 0 :=
  neg_eq_self.1 (by rw [← wrap_neg, ← h, wrap_mirror, neg_zero])

variable [T : IsTorus e n]

/-- The integral of a periodic function over the torus is unchanged by a reflection in any point. -/
theorem integral_sub_left [NormedSpace ℝ E] (hp : IsLatticePeriodic e n f) (x : Space)
    (hf : Continuous f := by fun_prop) : ∫ y in region e n, f (x - y) = ∫ y in region e n, f y :=
  hp.setIntegral_comp_sub T.volume_pos hf T.size_pos x

/-- The integral of a periodic function over the torus is unchanged by a translation. -/
theorem integral_sub_right [NormedSpace ℝ E] (hp : IsLatticePeriodic e n f) (x : Space)
    (hf : Continuous f := by fun_prop) : ∫ y in region e n, f (y - x) = ∫ y in region e n, f y := by
  simpa only [neg_add_eq_sub] using hp.setIntegral_comp_add T.volume_pos hf T.size_pos (-x)

/-! ### Convergence -/

variable (e n) in
/-- The weight is summable over the periods. -/
theorem summable_falloff : Summable fun m => falloff (latticeVector e n m) := by
  -- Its integral is positive, and a divergent sum counts as 0. So the sum converges for some
  -- translate of the lattice, and by Peetre's inequality for all.
  have pos := integral_pos_of_integrable_nonneg_nonzero falls_falloff.continuous
    falls_falloff.integrable (fun x => (falloff_pos x).le) (falloff_pos 0).ne'
  --> pos : 0 < ∫ (x : Space), falloff x
  rw [integral_eq_setIntegral_region_tsum T.volume_pos T.size_pos falls_falloff.integrable] at pos
  --> pos : 0 < ∫ (x : Space) in region e n, ∑' (m : Fin 3 → ℤ), falloff (x + (latticeVector e ↑n) m)
  obtain ⟨x, hx⟩ := exists_ne_zero_of_integral_ne_zero pos.ne'
  --> x : Space;  hx : ∑' (m : Fin 3 → ℤ), falloff (x + (latticeVector e ↑n) m) ≠ 0
  exact ((not_imp_comm.1 tsum_eq_zero_of_not_summable hx).mul_left ((1 + ‖-x‖) ^ 4)).of_nonneg_of_le
    (fun _ => (falloff_pos _).le) fun _ => (falloff_add_le ..).trans_eq' (by simp)

variable (e n) in
/-- Near any point, the translates have a summable majorant. -/
theorem Falls.exists_majorant (h : Falls f) (x : Space) :
    ∃ u, Summable u ∧ ∀ m, ∀ y ∈ Metric.ball x 1, ‖f (y + latticeVector e n m)‖ ≤ u m :=
  have ⟨C, _, le⟩ := h.le
  ⟨_, ((summable_falloff e n).mul_left ((1 + (‖x‖ + 1)) ^ 4)).mul_left C, fun m y hy => by
    --> ⊢ ‖f (y + (latticeVector e ↑n) m)‖ ≤ C * ((1 + (‖x‖ + 1)) ^ 4 * falloff ((latticeVector e ↑n) m))
    have := falloff_pos (latticeVector e n m)
    --> this : 0 < falloff ((latticeVector e ↑n) m)
    grw [le, falloff_add_le, (norm_lt_of_mem_ball hy).le]⟩

variable [CompleteSpace E]

theorem Falls.hasSum (h : Falls f) (x : Space) :
    HasSum (fun m => f (x + latticeVector e n m)) (wrap e n f x) :=
  have ⟨_, hu, le⟩ := h.exists_majorant e n x
  (hu.of_norm_bounded fun m => le m x (by simp)).hasSum

theorem Falls.continuous_wrap (h : Falls f) : Continuous (wrap e n f) :=
  continuous_iff_continuousAt.2 fun x =>
    have ⟨_, hu, le⟩ := h.exists_majorant e n x
    (continuousOn_tsum (fun _ => (h.continuous.comp (continuous_add_const _)).continuousOn) hu
      le).continuousAt (Metric.ball_mem_nhds x one_pos)

omit [CompleteSpace E] in
theorem Falls.norm_wrap_le (h : Falls g) {C : ℝ} (le : ∀ x, ‖f x‖ ≤ C * g x) (x : Space) :
    ‖wrap e n f x‖ ≤ C * wrap e n g x :=
  tsum_of_norm_bounded ((h.hasSum x).mul_left C) fun _ => le _

theorem wrap_falloff_pos : 0 < wrap e n falloff x :=
  (falls_falloff.hasSum x).summable.tsum_pos (fun _ => (falloff_pos _).le) 0 (falloff_pos _)

@[fun_prop]
theorem continuous_wrap_falloff : Continuous (wrap e n falloff) := falls_falloff.continuous_wrap

/-- Peetre's inequality on the torus. -/
theorem wrap_falloff_add_le : wrap e n falloff (x + y) ≤ (1 + ‖x‖) ^ 4 * wrap e n falloff y :=
  hasSum_le (fun _ => add_assoc x y _ ▸ falloff_add_le ..) (falls_falloff.hasSum _)
    ((falls_falloff.hasSum y).mul_left _)

@[simp]
theorem wrap_add : wrap e n ⇑(k + l) x = wrap e n k x + wrap e n l x :=
  (((falls k).hasSum x).add ((falls l).hasSum x)).tsum_eq

variable {k l} in
theorem wrap_mono (h : ∀ x, k x ≤ l x) (x : Space) : wrap e n k x ≤ wrap e n l x :=
  hasSum_le (fun _ => h _) ((falls k).hasSum x) ((falls l).hasSum x)

variable [NormedSpace ℝ E]

/-! ### Derivatives -/

@[fun_prop]
theorem continuous_wrap (f : 𝓢(Space, E)) : Continuous (wrap e n f) := (falls f).continuous_wrap

theorem hasFDerivAt_wrap (f : 𝓢(Space, E)) (x : Space) :
    HasFDerivAt (wrap e n f) (wrap e n (f.fderivCLM ℝ _ _) x) x :=
  have ⟨_, hu, le⟩ := (falls (f.fderivCLM ℝ _ _)).exists_majorant e n x
  hasFDerivAt_tsum_of_isPreconnected hu Metric.isOpen_ball (convex_ball x 1).isPreconnected
    (fun _ _ _ => (hasFDerivAt_comp_add_right _).2 (f.hasFDerivAt _)) le (by simp)
    ((falls f).hasSum x).summable (by simp)

theorem contDiff_wrap (f : 𝓢(Space, E)) : ContDiff ℝ (⊤ : ℕ∞) (wrap e n f) := by
  refine contDiff_infty.2 fun j => ?_
  --> j : ℕ  ⊢ ContDiff ℝ (↑j) (wrap e n ⇑f)
  induction j generalizing E with
  --> ⊢ ContDiff ℝ (↑0) (wrap e n ⇑f)
  | zero => exact contDiff_zero.2 (continuous_wrap f)
  --> ih : ∀ {E : Type} [inst : NormedAddCommGroup E] [CompleteSpace E] [inst_2 : NormedSpace ℝ E] (f : 𝓢(Space, E)), ContDiff ℝ (↑j) (wrap e n ⇑f)
  --> ⊢ ContDiff ℝ (↑(j + 1)) (wrap e n ⇑f)
  | succ j ih => exact contDiff_succ_iff_hasFDerivAt.2 ⟨_, ih _, hasFDerivAt_wrap f⟩

/-- The chain rule, for a point that moves along an axis with the speed `c`. -/
theorem hasDerivAt_wrap {p : ℝ → Space} {a : Fin 3} {c t : ℝ} (h : HasDerivAt p (c • axis a) t) :
    HasDerivAt (fun t => wrap e n k (p t)) (c * wrap e n (∂[a] k) (p t)) t := by
  refine ((hasFDerivAt_wrap k _).comp_hasDerivAt t h).congr_deriv ?_
  --> ⊢ (wrap e n (⇑((SchwartzMap.fderivCLM ℝ Space ℝ) k)) (p t)) (c • axis a) = c * wrap e n (⇑(∂[a] k)) (p t)
  simp only [map_smul, wrap.eq_1 e n (∂[a] k), along_apply]
  --> ⊢ c • … (axis a) = c * ∑' (m : Fin 3 → ℤ), (fderiv ℝ (⇑k) (p t + (latticeVector e ↑n) m)) (axis a)
  exact congrArg _ (((falls (k.fderivCLM ℝ _ _)).hasSum _).mapL (.apply ℝ ℝ (axis a))).tsum_eq.symm

/-! ### Integrals -/

omit [CompleteSpace E] [NormedSpace ℝ E] in
/-- A continuous periodic function is bounded. -/
theorem exists_bound (hp : IsLatticePeriodic e n f) (hf : Continuous f) : ∃ C, ∀ x, ‖f x‖ ≤ C :=
  (exists_bound_of_periodic (N := 1) T.volume_pos T.size_pos (hf.comp (continuous_apply 0))
    fun _ _ => hp _ _).imp fun _ h x => h fun _ => x

omit [CompleteSpace E] in
/-- Against a periodic function, the integral of a wrapped function over the torus is that of the
original one over all of space. -/
theorem Falls.integral_wrap_smul {𝕜 : Type} [RCLike 𝕜] [NormedSpace 𝕜 E] {g : Space → 𝕜}
    (h : Falls g) (hp : IsLatticePeriodic e n f) (hf : Continuous f := by fun_prop) :
    ∫ x in region e n, wrap e n g x • f x = ∫ x, g x • f x := by
  obtain ⟨C, hC⟩ := exists_bound hp hf
  --> C : ℝ;  hC : ∀ (x : Space), ‖f x‖ ≤ C
  rw [integral_eq_setIntegral_region_tsum T.volume_pos T.size_pos (f := fun x => g x • f x)
    (h.integrable.smul_bdd C hf.aestronglyMeasurable (.of_forall hC))]
  --> ⊢ … = ∫ (x : Space) in region e n, ∑' (m : Fin 3 → ℤ), g (x + (latticeVector e ↑n) m) • f (x + (latticeVector e ↑n) m)
  simp only [hp _, ((h.hasSum _).smul_const _).tsum_eq]

omit [CompleteSpace E] in
theorem Falls.integral_wrap (h : Falls f) : ∫ x in region e n, wrap e n f x = ∫ x, f x :=
  (integral_eq_setIntegral_region_tsum T.volume_pos T.size_pos h.integrable).symm

@[simp]
theorem integral_wrap_left : ∫ y in region e n, wrap e n k (x - y) = ∫ x, k x :=
  (integral_sub_left (periodic_wrap k) x).trans (falls k).integral_wrap

@[simp]
theorem integral_wrap_right : ∫ y in region e n, wrap e n k (y - x) = ∫ x, k x :=
  (integral_sub_right (periodic_wrap k) x).trans (falls k).integral_wrap

/-- Wrapping commutes with convolution. -/
theorem integral_wrap_mul {𝕜 : Type} [RCLike 𝕜] (k l : 𝓢(Space, 𝕜)) :
    ∫ r in region e n, wrap e n k (x - r) * wrap e n l (r - y) =
      wrap e n (fun x => ∫ r, k r * l (x - r)) (x - y) := by
  obtain ⟨C, _, le⟩ := (falls l).le
  --> C : ℝ;  left✝ : C ≥ 0;  le : ∀ (x : Space), ‖l x‖ ≤ C * falloff x
  obtain ⟨B, hB⟩ := exists_bound (e := e) (n := n) (periodic_wrap falloff) continuous_wrap_falloff
  --> B : ℝ;  hB : ∀ (x : Space), ‖wrap e n falloff x‖ ≤ B
  rw [← integral_sub_left (fun _ _ => by simp) x]
  --> ⊢ ∫ (y_1 : Space) in region e n, wrap e n (⇑k) (x - (x - y_1)) * wrap e n (⇑l) (x - y_1 - y) = …
  simp only [sub_sub_cancel, sub_right_comm x _ y]
  -- Unfold the first factor, and exchange the integral with the sum in the second.
  --> ⊢ ∫ (y_1 : Space) in region e n, wrap e n (⇑k) y_1 * wrap e n (⇑l) (x - y - y_1) = …
  refine ((falls k).integral_wrap_smul fun _ _ => by simp).trans (HasSum.tsum_eq ?_).symm
  --> ⊢ HasSum (fun m => … (x - y + (latticeVector e ↑n) m)) (∫ (x_1 : Space), k x_1 • wrap e n (⇑l) (x - y - x_1))
  simp only [add_sub_right_comm]
  --> ⊢ HasSum (fun m => ∫ (r : Space), k r * l (x - y - r + (latticeVector e ↑n) m)) …
  have sum (r) := ((falls_falloff.hasSum (e := e) (n := n) (x - y - r)).mul_left C).mul_left ‖k r‖
  --> sum : ∀ (r : Space), HasSum (fun i => ‖k r‖ * (C * falloff (x - y - r + (latticeVector e ↑n) i))) (‖k r‖ * (C * wrap e n falloff (x - y - r)))
  refine hasSum_integral_of_dominated_convergence _ (fun _ => by fun_prop)
    (fun _ => .of_forall fun _ => norm_mul_le_of_le le_rfl (le _))
    (.of_forall fun r => (sum r).summable) ?_ (.of_forall fun _ => ((falls l).hasSum _).mul_left _)
  --> ⊢ Integrable (fun a => ∑' (n_1 : Fin 3 → ℤ), ‖k a‖ * (C * falloff (x - y - a + (latticeVector e ↑n) n_1))) volume
  simp only [(sum _).tsum_eq]
  --> ⊢ Integrable (fun a => ‖k a‖ * (C * wrap e n falloff (x - y - a))) volume
  exact k.integrable.norm.mul_bdd (by fun_prop)
    (.of_forall fun _ => norm_mul_le_of_le le_rfl (hB _))

/-- The convolution of two wrapped kernels on the torus is their wrapped convolution. -/
theorem integral_wrap_mul_wrap :
    ∫ r in region e n, wrap e n k (x - r) * wrap e n l (r - y) = wrap e n (k ⋆ l) (x - y) := by
  simp only [integral_wrap_mul, ← convolution_apply]

end Jellium.Brake

end

end Jellium.Upper.Brake.Wrap

section Jellium.Upper.Brake.Config

/-!
# Moving one electron

Currents and forces are derivatives by the position of a single electron. Here we define these, for
any function of a *configuration*, which lists the positions and the spins of all electrons. An
integral over all configurations on the torus doesn't change if one electron is displaced
(`integral_displace`). So we can integrate by parts (`HasPartial.integral_eq_zero`).
-/

open MeasureTheory Function Jellium.Math Jellium.Kick
open scoped Shortcuts

noncomputable section

namespace Jellium.Brake

variable {e : Fin 3 → Space} {n N up : ℕ} {E : Type} [NormedAddCommGroup E] [NormedSpace ℝ E]

/-- The positions and spins of `N` electrons. -/
abbrev Config (N : ℕ) := Fin N → Electron

instance : BorelSpace (Config N) := inferInstance
instance : SecondCountableTopology (Config N) := inferInstance
instance : LocallyCompactSpace (Config N) := inferInstance
instance : IsCompactMeasure (configMeasure (N := N) (region e n)) := inferInstance

/-- The same electrons, with number `i` displaced by `s`. -/
def displace (z : Config N) (i : Fin N) (s : Space) : Config N := update z i ((z i).1 + s, (z i).2)

/-- `F'` is the derivative of `F` when electron `i` moves along the axis `a`. -/
def HasPartial (i : Fin N) (a : Fin 3) (F F' : Config N → E) : Prop :=
  ∀ (t : ℝ) z,
    HasDerivAt (fun t : ℝ => F (displace z i (t • axis a))) (F' (displace z i (t • axis a))) t

/-- The derivative of a wave function, when electron `i` moves along the axis `a`. -/
def partialDeriv (Ψ : Config N → ℂ) (i : Fin N) (a : Fin 3) (z : Config N) : ℂ :=
  fderiv ℝ (fun r => Ψ (update z i (r, (z i).2))) (z i).1 (axis a)

variable (z : Config N) (i : Fin N) (a : Fin 3) (s s' : Space) {F F' : Config N → E}
  {Ψ : Config N → ℂ}

@[simp] theorem displace_self : displace z i s i = ((z i).1 + s, (z i).2) := update_self ..
@[simp] theorem displace_of_ne {j : Fin N} (h : j ≠ i) : displace z i s j = z j := update_of_ne h ..
@[simp] theorem displace_zero : displace z i 0 = z := by simp [displace]

theorem displace_displace : displace (displace z i s) i s' = displace z i (s + s') := by
  simp [displace, add_assoc]

theorem displace_comm : displace (displace z i s) i s' = displace (displace z i s') i s := by
  rw [displace_displace, displace_displace, add_comm]

theorem displace_comp_perm (π : Equiv.Perm (Fin N)) :
    displace (z ∘ π) i s = displace z (π i) s ∘ π :=
  (update_comp_eq_of_injective z π.injective i _).symm

@[fun_prop]
theorem continuous_displace : Continuous fun p : Config N × Space => displace p.1 i p.2 := by
  unfold displace; /-> ⊢ Continuous fun p => update p.1 i ((p.1 i).1 + p.2, (p.1 i).2) -/ fun_prop

omit [NormedSpace ℝ E] in
/-- A displacement changes only one term of a sum over the electrons. -/
theorem sum_displace (f : Space → E) :
    ∑ j, f (displace z i s j).1 = f ((z i).1 + s) + ∑ j ∈ {i}ᶜ, f (z j).1 := by
  rw [Fintype.sum_eq_add_sum_compl i, displace_self]
  --> ⊢ f ((z i).1 + s, (z i).2).1 + ∑ i_1 ∈ {i}ᶜ, f (displace z i s i_1).1 = f ((z i).1 + s) + ∑ j ∈ {i}ᶜ, f (z j).1
  exact congrArg _ (Finset.sum_congr rfl (by simp +contextual))

/-- A periodic wave function is periodic in each electron. -/
theorem displace_period (h : ∀ σ, IsMultiPeriodic e n fun x => Ψ (withSpin σ x)) (z : Config N)
    (i : Fin N) (m : Fin 3 → ℤ) : Ψ (displace z i (latticeVector e n m)) = Ψ z := by
  refine (congrArg Ψ (funext fun j => ?_)).trans
    (h (fun j => (z j).2) (Pi.single i m) fun j => (z j).1)
  --> j : Fin N
  --> ⊢ displace z i ((latticeVector e ↑n) m) j = withSpin (fun j => (z j).2) ((fun j => (z j).1) + fun i_1 => (latticeVector e ↑n) (Pi.single i m i_1)) j
  obtain rfl | h := eq_or_ne j i <;> simp [withSpin, *]

theorem hasPartial_partialDeriv (h : IsFermionic up Ψ) (i : Fin N) (a : Fin 3) :
    HasPartial i a Ψ (partialDeriv Ψ i a) := fun t z => by
  --> ⊢ HasDerivAt (fun t => Ψ (displace z i (t • axis a))) (partialDeriv Ψ i a (displace z i (t • axis a))) t
  have smooth (z : Config N) : DifferentiableAt ℝ (fun r => Ψ (update z i (r, (z i).2))) (z i).1 :=
    (h.hasFDerivAt_update (fun j => (z j).2) (fun j => (z j).1) i).differentiableAt
  simpa [displace, partialDeriv, comp_def] using
    (smooth (displace z i (t • axis a))).hasFDerivAt.comp_hasDerivAt_of_eq t
      (((hasDerivAt_id' t).smul_const (axis a)).const_add (z i).1) (by simp)

theorem continuous_partialDeriv (h : IsFermionic up Ψ) (i : Fin N) (a : Fin 3) :
    Continuous (partialDeriv Ψ i a) :=
  continuous_of_withSpin fun σ =>
    (((h.smooth σ).continuous_fderiv (by simp)).clm_apply continuous_const).congr fun x =>
      DFunLike.congr_fun (h.hasFDerivAt_update σ x i).fderiv.symm (axis a)

variable [CompleteSpace E] [T : IsTorus e n]

instance : NeZero (electronMeasure (region e n)) :=
  have ⟨_, _⟩ := T
  ⟨fun h => (by positivity : n ^ 3 * cellVolume e ≠ 0) <| by
    --> ⊢ ↑n ^ 3 * cellVolume e = 0
    simpa [← Set.univ_prod_univ, volume_real_region n T.volume_pos, -Bool.univ_eq] using
      congrArg (·.real .univ) h⟩

/-- The measure on the torus doesn't notice that one electron is displaced. -/
theorem integral_displace (hp : ∀ z m, F (displace z i (latticeVector e n m)) = F z)
    (hF : Continuous F := by fun_prop) :
    ∫ z, F (displace z i s) ∂configMeasure (region e n) = ∫ z, F z ∂configMeasure (region e n) := by
  -- Integrate over electron `i` first.
  rw [← smul_right_inj (measureReal_univ_ne_zero (μ := electronMeasure (region e n))),
    ← mean_update i, ← mean_update (F := F) i]
  --> ⊢ (∫ (z : Fin N → Electron), ∫ (x : Electron), F (displace (update z i x) i s) ∂electronMeasure (region e n) ∂Measure.pi fun x => electronMeasure (region e n)) = ∫ (z : Fin N → Electron), ∫ (x : Electron), F (update z i x) ∂electronMeasure (region e n) ∂Measure.pi fun x => electronMeasure (region e n)
  congr with z
  --> z : Fin N → Electron
  --> ⊢ ∫ (x : Electron), F (displace (update z i x) i s) ∂electronMeasure (region e n) = ∫ (x : Electron), F (update z i x) ∂electronMeasure (region e n)
  simp (disch := fun_prop) only [integral_electronMeasure (isCompact_region e n)]
  --> ⊢ ∑ s_1, ∫ (r : Space) in region e n, F (displace (update z i (r, s_1)) i s) = ∑ s, ∫ (r : Space) in region e n, F (update z i (r, s))
  refine Finset.sum_congr rfl fun σ _ => ?_
  --> σ : Bool;  x✝ : σ ∈ Finset.univ
  --> ⊢ ∫ (r : Space) in region e n, F (displace (update z i (r, σ)) i s) = ∫ (r : Space) in region e n, F (update z i (r, σ))
  simpa [displace] using integral_sub_right (e := e) (n := n) (f := fun r => F (update z i (r, σ)))
    (fun m r => by simpa [displace] using hp (update z i (r, σ)) m) (-s)

variable {i a} in
/-- **The derivative of a periodic function integrates to zero.** -/
theorem HasPartial.integral_eq_zero (h : HasPartial i a F F')
    (hp : ∀ z m, F (displace z i (latticeVector e n m)) = F z) (hF : Continuous F := by fun_prop)
    (hF' : Continuous F' := by fun_prop) : ∫ z, F' z ∂configMeasure (region e n) = 0 := by
  simpa [integral_displace i _ hp] using
    (hasDerivAt_mean (μ := configMeasure (region e n)) h 0).deriv.symm

end Jellium.Brake

end

end Jellium.Upper.Brake.Config

section Jellium.Upper.Brake.State

/-!
# Uniform states on a torus

A `State` collects a torus and a wave function on it, so that we can speak of sequences of them on
growing tori. It is *uniform*: its two-body density matrix is unchanged by translations. We assume
nothing else about how it was made.

If the kinetic energy is bounded, then displacing an electron changes the wave function little
(`shiftDistSq_le`). That lets us replace currents by finite differences.
-/

open MeasureTheory Finset Jellium.Math Jellium.Kick
open Matrix (vecCons)
open scoped Shortcuts RealInnerProductSpace

noncomputable section

namespace Jellium.Brake

/-- A normalised periodic wave function of `M + 2 = n³` electrons, of which `up` have spin up. Its
torus has `n` cells along each edge. -/
structure State (e : Fin 3 → Space) where
  (n M up : ℕ)
  Ψ : Config (M + 2) → ℂ
  /-- The two-body density matrix, summed over the spins and divided by the density. -/
  γ : Dipole → Dipole → ℂ
  torus : IsTorus e n
  card : M + 2 = n ^ 3
  fermionic : IsFermionic up Ψ
  periodic : ∀ σ, IsMultiPeriodic e n fun x => Ψ (withSpin σ x)
  normalised : ∫ z, ‖Ψ z‖ ^ 2 ∂configMeasure (region e n) = 1
  /-- This defines `γ`, and says that it is the same about every point `y`. -/
  uniform (y : Space) (A B : Dipole) :
    γ A B = (cellVolume e * ((M + 2) * (M + 1))) •
      ∑ σ, ∑ τ, torusInner e n (fun z => Ψ (vecCons (y + A.1, σ) (vecCons (y + B.1, τ) z)))
        fun z => Ψ (vecCons (y + A.2, σ) (vecCons (y + B.2, τ) z))

attribute [instance] State.torus

namespace State

variable {e : Fin 3 → Space} (S : State e) (z : Config (S.M + 2)) (i : Fin (S.M + 2)) (a : Fin 3)

/-- The uniform measure on the configurations, which integrates over the torus and sums over the
spins. -/
abbrev all : Measure (Config (S.M + 2)) := configMeasure (region e S.n)

/-- The expectation of a function of the configuration, divided by the number of electrons. -/
def mean (f : Config (S.M + 2) → ℝ) : ℝ := (∫ z, f z * ‖S.Ψ z‖ ^ 2 ∂S.all) / (S.M + 2)

/-- The kinetic energy per electron. -/
def kinetic : ℝ := torusKinetic e S.n S.Ψ

/-- The mean square of the momentum of electron `i` along the axis `a`. -/
def momentum : ℝ := ∫ z, ‖partialDeriv S.Ψ i a z‖ ^ 2 ∂S.all

@[fun_prop] theorem continuous : Continuous S.Ψ := S.fermionic.continuous

@[fun_prop]
theorem continuous_deriv : Continuous (partialDeriv S.Ψ i a) :=
  continuous_partialDeriv S.fermionic i a

theorem hasPartial : HasPartial i a S.Ψ (partialDeriv S.Ψ i a) :=
  hasPartial_partialDeriv S.fermionic i a

@[simp]
theorem period (m : Fin 3 → ℤ) : S.Ψ (displace z i (latticeVector e S.n m)) = S.Ψ z :=
  displace_period S.periodic z i m

@[simp]
theorem period_displace (m : Fin 3 → ℤ) (s : Space) :
    S.Ψ (displace (displace z i (latticeVector e S.n m)) i s) = S.Ψ (displace z i s) := by
  rw [displace_comm, period]

@[simp]
theorem period_deriv (m : Fin 3 → ℤ) :
    partialDeriv S.Ψ i a (displace z i (latticeVector e S.n m)) = partialDeriv S.Ψ i a z := by
  have h := S.hasPartial i a 0 (displace z i (latticeVector e S.n m))
  --> h : HasDerivAt (fun t => S.Ψ (displace (displace z i ((latticeVector e ↑S.n) m)) i (t • axis a))) (partialDeriv S.Ψ i a (displace (displace z i ((latticeVector e ↑S.n) m)) i (0 • axis a))) 0
  simp only [period_displace] at h
  --> h : HasDerivAt (fun t => S.Ψ (displace z i (t • axis a))) … 0
  simpa using h.unique (S.hasPartial i a 0 z)

omit S z i in
/-- All electrons have the same kinetic energy. -/
theorem _root_.Jellium.Brake.sum_partialDeriv_sq {n N up : ℕ} {Ψ : Config (N + 1) → ℂ}
    (h : IsFermionic up Ψ) (i : Fin (N + 1)) :
    ∑ a, ∫ z, ‖partialDeriv Ψ i a z‖ ^ 2 ∂configMeasure (region e n) = 2 * torusKinetic e n Ψ := by
  rw [torusKinetic, ← integral_comp_perm (.swap 0 i), ← integral_const_mul,
    ← integral_finsetSum _ fun a _ => hasMean ((continuous_partialDeriv h i a).norm.fun_pow 2)]
  --> ⊢ ∫ (a : Config (N + 1)), ∑ i_1, ‖partialDeriv Ψ i i_1 a‖ ^ 2 ∂configMeasure (region e n) = ∫ (a : Fin (N + 1) → Electron), 2 * kineticDensity Ψ 0 (a ∘ ⇑(Equiv.swap 0 i)) ∂Measure.pi fun x => electronMeasure (region e n)
  simp only [h.kineticDensity_comp_perm]
  --> ⊢ … = ∫ (a : Fin (N + 1) → Electron), 2 * kineticDensity Ψ ((Equiv.swap 0 i) 0) a ∂…
  simp [kineticDensity, gradientSq, partialDeriv]

theorem sum_momentum : ∑ a, S.momentum i a = 2 * S.kinetic := sum_partialDeriv_sq S.fermionic i

theorem momentum_le : S.momentum i a ≤ 2 * S.kinetic :=
  S.sum_momentum i ▸ single_le_sum (fun _ _ => integral_nonneg fun _ => sq_nonneg _) (mem_univ a)

theorem integral_displace_sq (s : Space) : ∫ z, ‖S.Ψ (displace z i s)‖ ^ 2 ∂S.all = 1 :=
  (integral_displace (F := (‖S.Ψ ·‖ ^ 2)) i s (by simp)).trans S.normalised

/-- The squared distance between the wave functions in which electron `i` is displaced by `s` and by
`s'`. -/
def shiftDistSq (s s' : Space) : ℝ := ∫ z, ‖S.Ψ (displace z i s) - S.Ψ (displace z i s')‖ ^ 2 ∂S.all

/-- **A displacement changes the state little.** The distance is at most its length times the root
mean square of the momentum. -/
theorem shiftDistSq_le (s t : ℝ) :
    S.shiftDistSq i (s • axis a) (t • axis a) ≤ (s - t) ^ 2 * S.momentum i a := by
  unfold shiftDistSq
  --> ⊢ ∫ (z : Config (S.M + 2)), ‖S.Ψ (displace z i (s • axis a)) - S.Ψ (displace z i (t • axis a))‖ ^ 2 ∂S.all ≤ (s - t) ^ 2 * S.momentum i a
  wlog h : t < s generalizing s t
  --> this : ∀ (s t : ℝ), t < s → ∫ (z : Config (S.M + 2)), ‖S.Ψ (displace z i (s • axis a)) - S.Ψ (displace z i (t • axis a))‖ ^ 2 ∂S.all ≤ (s - t) ^ 2 * S.momentum i a
  --> h : ¬t < s
  · obtain rfl | h := (not_lt.1 h).eq_or_lt
    --> h : ¬s < s
    --> ⊢ ∫ (z : Config (S.M + 2)), ‖S.Ψ (displace z i (s • axis a)) - S.Ψ (displace z i (s • axis a))‖ ^ 2 ∂S.all ≤ (s - s) ^ 2 * S.momentum i a
    · simp
    --> h : s < t
    · simpa only [norm_sub_rev, sub_sq_comm] using this t s h
  --> h : t < s
  set D := fun z => S.Ψ (displace z i (s • axis a)) - S.Ψ (displace z i (t • axis a))
  have : Continuous D := by fun_prop
  -- Apply the mean value theorem to the component of the state along the difference `D`.
  have slope :=
    (hasDerivAt_mean (μ := S.all) (f := fun t z => ⟪D z, S.Ψ (displace z i (t • axis a))⟫)
      (fun t z => (hasDerivAt_const t (D z)).inner ℝ (S.hasPartial i a t z)) ·)
  --> slope : ∀ (x : ℝ), HasDerivAt (fun t => ∫ (x : Config (S.M + 2)), ⟪D x, S.Ψ (displace x i (t • axis a))⟫ ∂S.all) (∫ (x_1 : Config (S.M + 2)), ⟪D x_1, partialDeriv S.Ψ i a (displace x_1 i (x • axis a))⟫ + ⟪0, S.Ψ (displace x_1 i (x • axis a))⟫ ∂S.all) x
  obtain ⟨r, -, hr⟩ :=
    exists_hasDerivAt_eq_slope _ _ h (HasDerivAt.continuousOn fun _ _ => slope _) fun _ _ => slope _
  --> r : ℝ
  --> hr : ∫ (x : Config (S.M + 2)), ⟪D x, partialDeriv S.Ψ i a (displace x i (r • axis a))⟫ + ⟪0, S.Ψ (displace x i (r • axis a))⟫ ∂S.all = (∫ (x : Config (S.M + 2)), ⟪D x, S.Ψ (displace x i (s • axis a))⟫ ∂S.all - ∫ (x : Config (S.M + 2)), ⟪D x, S.Ψ (displace x i (t • axis a))⟫ ∂S.all) / (s - t)
  rw [eq_div_iff (sub_pos.2 h).ne', ← integral_sub hasMean hasMean] at hr
  -- The rest is the inequality of Cauchy and Schwarz, and the norm of the derivative ignores a
  -- displacement.
  --> hr : (∫ (x : Config (S.M + 2)), … ∂S.all) * (s - t) = ∫ (a_1 : Config (S.M + 2)), ⟪D a_1, S.Ψ (displace a_1 i (s • axis a))⟫ - ⟪D a_1, S.Ψ (displace a_1 i (t • axis a))⟫ ∂S.all
  have square : 0 ≤
      ∫ z, ‖D z - (s - t) • partialDeriv S.Ψ i a (displace z i (r • axis a))‖ ^ 2 ∂S.all := by
    positivity
  simp (disch := fun_prop) only [norm_sub_sq_real (D _), mean_add, mean_sub, real_inner_smul_right,
    norm_smul, mul_pow, integral_const_mul, Real.norm_eq_abs, sq_abs] at square
  --> square : 0 ≤ ∫ (x : Config (S.M + 2)), ‖D x‖ ^ 2 ∂S.all - 2 * ((s - t) * ∫ (a_1 : Config (S.M + 2)), ⟪D a_1, partialDeriv S.Ψ i a (displace a_1 i (r • axis a))⟫ ∂S.all) + (s - t) ^ 2 * ∫ (a_1 : Config (S.M + 2)), ‖partialDeriv S.Ψ i a (displace a_1 i (r • axis a))‖ ^ 2 ∂S.all
  rw [integral_displace (F := (‖partialDeriv S.Ψ i a ·‖ ^ 2)) i _ (by simp), ← momentum] at square
  --> square : 0 ≤ … + (s - t) ^ 2 * S.momentum i a
  simp only [inner_zero_left, add_zero, ← inner_sub_right, D,
    real_inner_self_eq_norm_sq] at hr square
  --> square : 0 ≤ ∫ (x : Config (S.M + 2)), ‖S.Ψ (displace x i (s • axis a)) - S.Ψ (displace x i (t • axis a))‖ ^ 2 ∂S.all - 2 * ((s - t) * ∫ (a_1 : Config (S.M + 2)), ⟪S.Ψ (displace a_1 i (s • axis a)) - S.Ψ (displace a_1 i (t • axis a)), …⟫ ∂S.all) + (s - t) ^ 2 * S.momentum i a
  --> hr : (∫ (x : Config (S.M + 2)), ⟪S.Ψ (displace x i (s • axis a)) - S.Ψ (displace x i (t • axis a)), …⟫ ∂S.all) * (s - t) = ∫ (a_1 : Config (S.M + 2)), ‖S.Ψ (displace a_1 i (s • axis a)) - S.Ψ (displace a_1 i (t • axis a))‖ ^ 2 ∂S.all
  linarith

end State

end Jellium.Brake

end

end Jellium.Upper.Brake.State

section Jellium.Upper.Brake.Field

/-!
# Fields on the torus

For each configuration, a smoothed density is a real function on the torus, which we call a *field*.
We treat fields as vectors in `L²`, so that an integral over the torus becomes an inner product.
`fieldAround k x` is the kernel `k` about the point `x`. So `⟪A, fieldAround k x⟫` is the value of
`k ⋆ A` at `x`, and we never need a field's own values.

We keep only the closed span of these vectors. Then all their properties follow from their inner
products (`inner_fieldAround` and `TorusField.ext`). A field times the value of a wave function is a
`ComplexField`.
-/

open MeasureTheory Filter Topology Jellium.Math
open scoped Shortcuts RealInnerProductSpace TensorProduct

noncomputable section

namespace Jellium.Brake

variable (e : Fin 3 → Space) (n : ℕ) [IsTorus e n] (k l : Kernel) (x y : Space)

theorem memLp_wrap : MemLp (fun r => wrap e n k (x - r)) 2 (volume.restrict (region e n)) :=
  (memLp_two_iff_integrable_sq (hasMean).1).2 hasMean

/-- The real Hilbert space of fields on the torus. It is the closed span in `L²` of all wrapped
kernels, about all points. -/
def TorusField : Type :=
  (Submodule.span ℝ (.range fun p : Kernel × Space => (memLp_wrap e n p.1 p.2).toLp))ᗮᗮ
  deriving NormedAddCommGroup, InnerProductSpace ℝ, CompleteSpace

/-- The kernel `k` about the point `x`. Its value at `r` is that of `wrap k` at `x - r`. -/
def fieldAround : TorusField e n :=
  ⟨(memLp_wrap e n k x).toLp,
    Submodule.le_orthogonal_orthogonal _ (Submodule.subset_span ⟨(k, x), rfl⟩)⟩

variable {e n}

/-- The inner product of two kernels is their correlation, at the distance of their centres. -/
theorem inner_fieldAround :
    ⟪fieldAround e n k x, fieldAround e n l y⟫ = wrap e n (k ⋆ mirror l) (x - y) := by
  refine (integral_congr_ae ?_).trans (integral_wrap_mul_wrap x y k _)
  --> ⊢ (fun a => ⟪↑↑((Submodule.span ℝ (Set.range fun p => MemLp.toLp (fun r => wrap e n (⇑p.1) (p.2 - r)) ⋯))ᗮᗮ.subtype (fieldAround e n k x)) a, ↑↑((Submodule.span ℝ (Set.range fun p => MemLp.toLp (fun r => wrap e n (⇑p.1) (p.2 - r)) ⋯))ᗮᗮ.subtype (fieldAround e n l y)) a⟫) =ᵐ[volume.restrict (region e n)] fun a => wrap e n (⇑k) (x - a) * wrap e n (⇑(mirror l)) (a - y)
  filter_upwards [(memLp_wrap e n k x).coeFn_toLp, (memLp_wrap e n l y).coeFn_toLp] with r hk hl
  --> r : Space;  hk : ↑↑(MemLp.toLp (fun r => wrap e n (⇑k) (x - r)) ⋯) r = wrap e n (⇑k) (x - r)
  --> hl : ↑↑(MemLp.toLp (fun r => wrap e n (⇑l) (y - r)) ⋯) r = wrap e n (⇑l) (y - r)
  --> ⊢ ⟪… r, … r⟫ = wrap e n (⇑k) (x - r) * wrap e n (⇑(mirror l)) (r - y)
  rw [wrap_mirror, neg_sub, ← hk, ← hl]
  --> ⊢ … = ↑↑(MemLp.toLp (fun r => wrap e n (⇑k) (x - r)) ⋯) r * ↑↑(MemLp.toLp (fun r => wrap e n (⇑l) (y - r)) ⋯) r
  exact mul_comm _ _

/-- Two fields are equal if they look the same through every kernel. -/
theorem TorusField.ext {A B : TorusField e n}
    (h : ∀ l y, ⟪A, fieldAround e n l y⟫ = ⟪B, fieldAround e n l y⟫) : A = B := by
  refine sub_eq_zero.1 ((inner_self_eq_zero (𝕜 := ℝ)).1 ((A - B).2 _ ?_))
  --> ⊢ (Submodule.span ℝ (Set.range fun p => MemLp.toLp (fun r => wrap e n (⇑p.1) (p.2 - r)) ⋯))ᗮᗮ.subtype (A - B) ∈ (Submodule.span ℝ (Set.range fun p => MemLp.toLp (fun r => wrap e n (⇑p.1) (p.2 - r)) ⋯))ᗮ
  refine Submodule.isOrtho_span.2 ?_ (Submodule.mem_span_singleton_self _)
  --> ⊢ ∀ ⦃u : ↥(Lp ℝ 2 (volume.restrict (region e n)))⦄, u ∈ {…} → ∀ ⦃v : ↥(Lp ℝ 2 (volume.restrict (region e n)))⦄, (v ∈ Set.range …) → ⟪u, v⟫ = 0
  rintro _ rfl _ ⟨p, rfl⟩
  --> p : Kernel × Space  ⊢ ⟪…, (fun p => …) p⟫ = 0
  exact (inner_sub_left A B (fieldAround e n p.1 p.2)).trans (sub_eq_zero.2 (h ..))

attribute [irreducible] fieldAround

@[simp]
theorem fieldAround_add : fieldAround e n (k + l) x = fieldAround e n k x + fieldAround e n l x :=
  TorusField.ext fun _ _ => by
    --> ⊢ ⟪fieldAround e n (k + l) x, fieldAround e n x✝¹ x✝⟫ = ⟪fieldAround e n k x + fieldAround e n l x, fieldAround e n x✝¹ x✝⟫
    simp only [inner_add_left, inner_fieldAround, LinearMap.map_add₂, wrap_add]

@[simp]
theorem fieldAround_smul (c : ℝ) : fieldAround e n (c • k) x = c • fieldAround e n k x :=
  TorusField.ext fun _ _ => by
    --> ⊢ ⟪fieldAround e n (c • k) x, fieldAround e n x✝¹ x✝⟫ = ⟪c • fieldAround e n k x, fieldAround e n x✝¹ x✝⟫
    simp only [real_inner_smul_left, inner_fieldAround, LinearMap.map_smul₂, wrap_smul]

@[simp]
theorem fieldAround_add_period (m : Fin 3 → ℤ) :
    fieldAround e n k (x + latticeVector e n m) = fieldAround e n k x :=
  TorusField.ext (by simp [inner_fieldAround])

@[fun_prop]
theorem continuous_fieldAround : Continuous (fieldAround e n k) :=
  continuous_iff_continuousAt.2 fun x => tendsto_iff_norm_sub_tendsto_zero.2 <|
    Continuous.tendsto'
      (by simp only [norm_eq_sqrt_real_inner, inner_sub_sub_self, inner_fieldAround]; fun_prop) _ _
      (by simp)

theorem inner_integral {X H : Type*} [MeasurableSpace X] {μ : Measure X} [NormedAddCommGroup H]
    [InnerProductSpace ℝ H] [CompleteSpace H] {f : X → H} (hf : Integrable f μ) (A : H) :
    ⟪∫ x, f x ∂μ, A⟫ = ∫ x, ⟪f x, A⟫ ∂μ := by
  simp only [real_inner_comm A, integral_inner hf]

/-- Smoothing a field convolves its kernel. -/
theorem integral_wrap_smul_fieldAround :
    ∫ y in region e n, wrap e n k (x - y) • fieldAround e n l y = fieldAround e n (k ⋆ l) x :=
  TorusField.ext fun m r => by
    --> ⊢ ⟪∫ (y : Space) in region e n, wrap e n (⇑k) (x - y) • fieldAround e n l y, fieldAround e n m r⟫ = ⟪fieldAround e n ((convolution k) l) x, fieldAround e n m r⟫
    rw [inner_integral hasMean, inner_fieldAround, convolution_assoc]
    --> ⊢ ∫ (x_1 : Space) in region e n, ⟪wrap e n (⇑k) (x - x_1) • fieldAround e n l x_1, fieldAround e n m r⟫ = wrap e n (⇑((convolution k) ((convolution l) (mirror m)))) (x - r)
    simp only [real_inner_smul_left, inner_fieldAround, integral_wrap_mul_wrap]

variable {k} in
/-- The translates of a kernel with the integral 0 cancel. -/
theorem integral_fieldAround (h : ∫ x, k x = 0) : ∫ x in region e n, fieldAround e n k x = 0 :=
  TorusField.ext fun _ _ => by
    --> ⊢ ⟪∫ (x : Space) in region e n, fieldAround e n k x, fieldAround e n x✝¹ x✝⟫ = ⟪0, fieldAround e n x✝¹ x✝⟫
    rw [inner_integral hasMean]
    --> ⊢ ∫ (x : Space) in region e n, ⟪fieldAround e n k x, fieldAround e n x✝¹ x✝⟫ = ⟪0, fieldAround e n x✝¹ x✝⟫
    simp [inner_fieldAround, integral_convolution, h]

/-- As a vector, a kernel is a differentiable function of its centre. -/
theorem hasDerivAt_fieldAround (a : Fin 3) (t : ℝ) :
    HasDerivAt (fun t : ℝ => fieldAround e n k (x + t • axis a))
      (fieldAround e n (∂[a] k) (x + t • axis a)) t := by
  -- It is the integral of its weak derivative, which is continuous in norm.
  have c : Continuous fun t : ℝ => fieldAround e n (∂[a] k) (x + t • axis a) := by fun_prop
  refine ((c.integral_hasStrictDerivAt 0 t).hasDerivAt.const_add
    (fieldAround e n k x)).congr_of_eventuallyEq
    (.of_forall fun t => TorusField.ext fun l y => ?_)
  --> l : Kernel;  y : Space
  --> ⊢ ⟪… t, fieldAround e n l y⟫ = ⟪(fun x_1 => fieldAround e n k x + ∫ (x_2 : ℝ) in 0..x_1, fieldAround e n (∂[a] k) (x + x_2 • axis a)) t, fieldAround e n l y⟫
  have weak := intervalIntegral.integral_eq_sub_of_hasDerivAt
    (fun t _ => hasDerivAt_wrap (e := e)
      (n := n) (k ⋆ mirror l) ((((hasDerivAt_id' t).smul_const (axis a)).const_add x).sub_const y))
    (Continuous.intervalIntegrable (by fun_prop) 0 t)
  --> weak : ∫ (y_1 : ℝ) in 0..t, 1 * wrap e n (⇑(∂[a] ((convolution k) (mirror l)))) (x + y_1 • axis a - y) = wrap e n (⇑((convolution k) (mirror l))) (x + t • axis a - y) - wrap e n (⇑((convolution k) (mirror l))) (x + 0 • axis a - y)
  simp only [intervalIntegral, inner_add_left, inner_sub_left, inner_integral (hasMean c),
    inner_fieldAround, convolution_comm _ (mirror l), along_convolution, one_mul] at weak ⊢
  --> weak : ∫ (x_1 : ℝ) in Set.Ioc 0 t, wrap e n (⇑((convolution (mirror l)) (∂[a] k))) (x + x_1 • axis a - y) ∂volume - ∫ (x_1 : ℝ) in Set.Ioc t 0, wrap e n (⇑((convolution (mirror l)) (∂[a] k))) (x + x_1 • axis a - y) ∂volume = wrap e n (⇑((convolution (mirror l)) k)) (x + t • axis a - y) - wrap e n (⇑((convolution (mirror l)) k)) (x + 0 • axis a - y)
  --> ⊢ wrap e n (⇑((convolution (mirror l)) k)) (x + t • axis a - y) = wrap e n (⇑((convolution (mirror l)) k)) (x - y) + (∫ (x_1 : ℝ) in Set.Ioc 0 t, wrap e n (⇑((convolution (mirror l)) (∂[a] k))) (x + x_1 • axis a - y) ∂volume - ∫ (x_1 : ℝ) in Set.Ioc t 0, wrap e n (⇑((convolution (mirror l)) (∂[a] k))) (x + x_1 • axis a - y) ∂volume)
  simp [weak]

variable (e n) in
/-- Complex fields, with the real part of their inner product. -/
def ComplexField : Type := TorusField e n ⊗[ℝ] ℂ
  deriving NormedAddCommGroup, InnerProductSpace ℝ

/-- A real field times a complex number. -/
def complexSMul (A : TorusField e n) (c : ℂ) : ComplexField e n := A ⊗ₜ c

theorem inner_complexSMul (A B : TorusField e n) (c d : ℂ) :
    ⟪complexSMul A c, complexSMul B d⟫ = ⟪A, B⟫ * ⟪c, d⟫ :=
  TensorProduct.inner_tmul ..

theorem norm_complexSMul (A : TorusField e n) (c : ℂ) : ‖complexSMul A c‖ = ‖A‖ * ‖c‖ :=
  TensorProduct.norm_tmul ..

theorem sum_complexSMul {ι : Type} (s : Finset ι) (A : ι → TorusField e n) (c : ℂ) :
    complexSMul (∑ i ∈ s, A i) c = ∑ i ∈ s, complexSMul (A i) c :=
  TensorProduct.sum_tmul ..

@[fun_prop]
theorem continuous_complexSMul : Continuous fun p : TorusField e n × ℂ => complexSMul p.1 p.2 :=
  show Continuous fun p : TorusField e n × ℂ => p.1 ⊗ₜ[ℝ] p.2 by fun_prop

attribute [irreducible] complexSMul

end Jellium.Brake

end

end Jellium.Upper.Brake.Field

section Jellium.Upper.Brake.Centred

/-!
# The density less its mean

For a configuration `z`, let `δρ` be a unit charge at each electron, less the mean density
`(cellVolume e)⁻¹`. We need three integrals on the torus:

* `centredSum z f` is `∫ f δρ`. The values of `f` may be numbers, fields or operators. So
  `centredSum z (fieldAround k)` is the field that we get by smoothing `δρ` with the kernel `k`.
* `centredPairSum z κ` is `∫∫ δρ κ δρ`. Its mean is given by the two-body density matrix, and all
  our bounds end in it.
* `localDensity z k x` is the density of the electrons near `x`, with nothing subtracted.

The inner product of two smoothed densities is such a sum over pairs (`inner_centredSum_centredSum`
and `integral_centredSum_sq`).
-/

open MeasureTheory Finset Jellium.Math
open scoped Shortcuts RealInnerProductSpace

noncomputable section

namespace Jellium.Brake

variable (e : Fin 3 → Space) (n : ℕ) {N : ℕ} (z : Config N) {E F H : Type} [NormedAddCommGroup E]
  [NormedSpace ℝ E] [NormedAddCommGroup F] [NormedSpace ℝ F] [CompleteSpace F]
  [NormedAddCommGroup H] [InnerProductSpace ℝ H] [CompleteSpace H]

/-- The sum of `f` over the electrons, less its integral against the uniform background. -/
def centredSum (f : Space → E) : E := ∑ i, f (z i).1 - (cellVolume e)⁻¹ • ∫ x in region e n, f x

/-- The sum of `κ` over all ordered pairs and the diagonal, less that for a uniform fluid. -/
def centredPairSum (κ : Space → ℝ) : ℝ := ∑ i, centredSum e n z fun x => κ ((z i).1 - x)

/-- The density near `x`, as seen through the window `k`. -/
def localDensity (k : Kernel) (x : Space) : ℝ := ∑ i, wrap e n k ((z i).1 - x)

variable {e n} {f f' : Space → E} {A B : Space → H} {κ κ' : Space → ℝ} (k l : Kernel) (x : Space)

@[fun_prop]
theorem continuous_centredSum {Z : Type} [TopologicalSpace Z] [FirstCountableTopology Z]
    [LocallyCompactSpace Z] {z : Z → Config N} {f : Z → Space → E} (hz : Continuous z)
    (hf : Continuous fun p : Z × Space => f p.1 p.2) :
    Continuous fun t => centredSum e n (z t) (f t) := by
  unfold centredSum; /-> ⊢ Continuous fun t => ∑ i, f t (z t i).1 - (cellVolume e)⁻¹ • ∫ (x : Space) in region e n, f t x -/ fun_prop

@[fun_prop]
theorem continuous_centredPairSum (h : Continuous κ) :
    Continuous fun z : Config N => centredPairSum e n z κ := by
  unfold centredPairSum; /-> ⊢ Continuous fun z => ∑ i, centredSum e n z fun x => κ ((z i).1 - x) -/ fun_prop

theorem centredSum_smul (c : ℝ) : centredSum e n z (fun x => c • f x) = c • centredSum e n z f := by
  simp [centredSum, integral_smul, smul_sub, smul_sum, smul_comm c]

theorem centredSum_add (h : Continuous f) (h' : Continuous f') :
    centredSum e n z (fun x => f x + f' x) = centredSum e n z f + centredSum e n z f' := by
  simp only [centredSum, mean_add h h', sum_add_distrib, smul_add, add_sub_add_comm]

theorem centredPairSum_add (h : Continuous κ) (h' : Continuous κ') :
    centredPairSum e n z (fun x => κ x + κ' x) =
      centredPairSum e n z κ + centredPairSum e n z κ' := by
  simp (disch := fun_prop) only [centredPairSum, centredSum_add, sum_add_distrib]

theorem centredPairSum_const_mul (c : ℝ) :
    centredPairSum e n z (fun x => c * κ x) = c * centredPairSum e n z κ := by
  simp only [centredPairSum, ← smul_eq_mul c, centredSum_smul, smul_sum]

/-- An integral over a parameter commutes with that against `δρ`. -/
theorem integral_centredSum {f : Space → Space → E}
    (hf : Continuous fun p : Space × Space => f p.1 p.2) :
    ∫ y in region e n, centredSum e n z (f y) =
      centredSum e n z fun x => ∫ y in region e n, f y x := by
  simp (disch := fun_prop) only [centredSum, mean_sub, mean_sum, integral_smul, mean_comm hf]

theorem map_centredSum [CompleteSpace E] (L : E →L[ℝ] F) (hf : Continuous f := by fun_prop) :
    L (centredSum e n z f) = centredSum e n z fun x => L (f x) := by
  simp [centredSum, L.integral_comp_comm (hasMean hf)]

theorem inner_centredSum (v : H) (h : Continuous A) :
    ⟪v, centredSum e n z A⟫ = centredSum e n z fun x => ⟪v, A x⟫ :=
  map_centredSum z (innerSL ℝ v)

theorem centredSum_inner (v : H) (h : Continuous A) :
    ⟪centredSum e n z A, v⟫ = centredSum e n z fun x => ⟪A x, v⟫ := by
  simp only [real_inner_comm v, inner_centredSum z v h]

theorem centredSum_period (h : IsLatticePeriodic e n f) (z : Config N) (i : Fin N) (m : Fin 3 → ℤ) :
    centredSum e n (displace z i (latticeVector e n m)) f = centredSum e n z f := by
  rw [centredSum, sum_displace, h, centredSum, Fintype.sum_eq_add_sum_compl i]

/-- When one electron moves, only its own term changes. -/
theorem hasPartial_centredSum (i : Fin N) {a : Fin 3}
    (h : ∀ x t, HasDerivAt (fun t : ℝ => f (x + t • axis a)) (f' (x + t • axis a)) t) :
    HasPartial i a (centredSum e n · f) fun z => f' (z i).1 := fun t z => by
  --> ⊢ HasDerivAt (fun t => (fun x => centredSum e n x f) (displace z i (t • axis a))) ((fun z => f' (z i).1) (displace z i (t • axis a))) t
  simpa [centredSum, sum_displace] using h _ t

theorem localDensity_smul (c : ℝ) : localDensity e n z (c • k) x = c * localDensity e n z k x := by
  simp only [localDensity, wrap_smul, mul_sum]

variable [T : IsTorus e n]

theorem localDensity_sum {ι : Type} (s : Finset ι) (k : ι → Kernel) :
    localDensity e n z (∑ i ∈ s, k i) x = ∑ i ∈ s, localDensity e n z (k i) x :=
  map_sum (AddMonoidHom.mk' (localDensity e n z · x) fun _ _ => by
    --> ⊢ localDensity e n z (x✝¹ + x✝) x = localDensity e n z x✝¹ x + localDensity e n z x✝ x
    simp only [localDensity, wrap_add, sum_add_distrib]) k s

@[fun_prop]
theorem continuous_localDensity :
    Continuous fun p : Config N × Space => localDensity e n p.1 k p.2 := by
  unfold localDensity; /-> ⊢ Continuous fun p => ∑ i, wrap e n (⇑k) ((p.1 i).1 - p.2) -/ fun_prop

/-- Smoothing the local density convolves its window. -/
theorem localDensity_convolution :
    localDensity e n z (k ⋆ l) x =
      ∫ y in region e n, localDensity e n z k y * wrap e n l (y - x) := by
  simp (disch := fun_prop) only [localDensity, sum_mul, mean_sum, integral_wrap_mul_wrap]

variable {k l} in
theorem localDensity_le {c : ℝ} (h : ∀ x, k x ≤ c * l x) (x : Space) :
    localDensity e n z k x ≤ c * localDensity e n z l x := by
  simp only [localDensity, mul_sum, ← wrap_smul]
  --> ⊢ ∑ i, wrap e n (⇑k) ((z i).1 - x) ≤ ∑ x_1, wrap e n (⇑(c • l)) ((z x_1).1 - x)
  exact sum_le_sum fun _ _ => wrap_mono h _

variable {k} in
/-- A kernel with the integral 0 doesn't feel the background. -/
theorem centredSum_fieldAround (h : ∫ x, k x = 0) :
    centredSum e n z (fieldAround e n k) = ∑ i, fieldAround e n k (z i).1 := by
  simp [centredSum, integral_fieldAround h]

variable (hN : N = n ^ 3)
include hN

/-- `centredPairSum` is the double integral against `δρ`. Since the system is neutral, the second
background adds nothing. -/
theorem centredSum_centredSum (hp : IsLatticePeriodic e n κ) (h : Continuous κ := by fun_prop) :
    (centredSum e n z fun x => centredSum e n z fun y => κ (x - y)) = centredPairSum e n z κ := by
  have := T.volume_pos
  --> this : 0 < cellVolume e
  refine sub_eq_self.2 (smul_eq_zero_of_right _ ?_)
  --> ⊢ ∫ (x : Space) in region e n, (fun x => centredSum e n z fun y => κ (x - y)) x = 0
  rw [integral_centredSum z (by fun_prop)]
  --> ⊢ (centredSum e n z fun x => ∫ (y : Space) in region e n, κ (y - x)) = 0
  simp [integral_sub_right hp, centredSum, volume_real_region n T.volume_pos, hN, field]

/-- The inner product of two smoothed densities is a sum over pairs. -/
theorem inner_centredSum_centredSum :
    ⟪centredSum e n z (fieldAround e n k), centredSum e n z (fieldAround e n l)⟫ =
      centredPairSum e n z (wrap e n (k ⋆ mirror l)) := by
  rw [centredSum_inner z _ (by fun_prop), ← centredSum_centredSum z hN (periodic_wrap _)]
  --> ⊢ (centredSum e n z fun x => ⟪fieldAround e n k x, …⟫) = centredSum e n z fun x => centredSum e n z fun y => wrap e n (⇑((convolution k) (mirror l))) (x - y)
  simp only [inner_centredSum z _ (continuous_fieldAround l), inner_fieldAround]

/-- The squared norm of a smoothed density, if a charge at `x` carries the vector `B x`. The inner
products `κ` of these vectors multiply the pair potential. -/
theorem integral_centredSum_sq (h : ∀ x y, ⟪B x, B y⟫ = κ (x - y)) (hp : IsLatticePeriodic e n κ)
    (hB : Continuous B := by fun_prop) (hκ : Continuous κ := by fun_prop) :
    ∫ y in region e n, ‖centredSum e n z fun x => wrap e n k (x - y) • B x‖ ^ 2 =
      centredPairSum e n z fun r => κ r * wrap e n (k ⋆ mirror k) r := by
  simp (disch := fun_prop) only [← real_inner_self_eq_norm_sq, centredSum_inner]
  --> ⊢ (∫ (y : Space) in region e n, centredSum e n z fun x => ⟪wrap e n (⇑k) (x - y) • B x, …⟫) = …
  simp (disch := fun_prop) only [inner_centredSum, real_inner_smul_left, real_inner_smul_right, h,
    integral_centredSum]
  --> ⊢ (centredSum e n z fun x => centredSum e n z fun x_1 => ∫ (y : Space) in region e n, wrap e n (⇑k) (x_1 - y) * (wrap e n (⇑k) (x - y) * κ (x - x_1))) = …
  rw [← centredSum_centredSum z hN fun m r => by simp [hp m]]
  --> ⊢ … = centredSum e n z fun x => centredSum e n z fun y => κ (x - y) * wrap e n (⇑((convolution k) (mirror k))) (x - y)
  simp only [← integral_wrap_mul_wrap, wrap_mirror, neg_sub, ← integral_const_mul]
  --> ⊢ … = centredSum e n z fun x => centredSum e n z fun y => ∫ (a : Space) in region e n, κ (x - y) * (wrap e n (⇑k) (x - a) * wrap e n (⇑k) (y - a))
  congr! 6
  --> x✝² x✝¹ x✝ : Space
  --> ⊢ wrap e n (⇑k) (x✝¹ - x✝) * (wrap e n (⇑k) (x✝² - x✝) * κ (x✝² - x✝¹)) = κ (x✝² - x✝¹) * (wrap e n (⇑k) (x✝² - x✝) * wrap e n (⇑k) (x✝¹ - x✝))
  ring

end Jellium.Brake

end

end Jellium.Upper.Brake.Centred

section Jellium.Upper.Brake.Crowds

/-!
# Sampling a smooth field at the electrons

The sum of a squared force over the electrons involves three of them, but its integral over space
involves only two. Here we compare the two, for one configuration.

Take a nonnegative *window* `G = g ⋆ g`, and suppose that the density under it is at most a
*ceiling* `M`. Then the rows of the matrix `G (xᵢ - xⱼ)` add up to at most `M`, which bounds its
norm. This is Schur's test. By duality, `∑ᵢ |(g ⋆ L) (xᵢ)|² ≤ M ∫ |L|²` for every field `L`.

In a large system there are always some *crowds*, where the density exceeds the ceiling. There we
bound the field very crudely, by the number of electrons nearby, and every such factor by an
exponential. So all our inequalities hold everywhere, if we add a multiple of the *risk*. That is a
tiny constant times the sum, over the electrons, of an exponential of the local density.

## Main statements

* `Window.schur` is Schur's test with the risk, and `Window.sum_centredSum_sq_le` applies its dual
  to a smoothed density.
* `sum_exp_localDensity_le` bounds the sum in the risk by an integral over space, whose mean is an
  ordinary exponential moment.
-/

open MeasureTheory Finset Real Jellium.Math
open scoped Shortcuts RealInnerProductSpace

noncomputable section

namespace Jellium.Brake

variable {e : Fin 3 → Space} {n N : ℕ} [T : IsTorus e n] (z : Config N) {H : Type}
  [NormedAddCommGroup H] [InnerProductSpace ℝ H] {k f : Kernel} {x : Space} {C : ℝ}

variable (e n) in
/-- The electrons plus the background, as seen through the window `k`. This is the integral of `k`
against `|δρ|`. -/
def totalDensity (k : Kernel) (x : Space) : ℝ :=
  localDensity e n z k x + (cellVolume e)⁻¹ * ∫ x, k x

theorem totalDensity_nonneg (h : ∀ x, 0 ≤ k x) (x : Space) : 0 ≤ totalDensity e n z k x :=
  add_nonneg (sum_nonneg fun _ _ => wrap_nonneg h _)
    (mul_nonneg (inv_pos.2 T.volume_pos).le (integral_nonneg h))

/-- The triangle inequality for an integral against `δρ`. The integrand is a kernel about `y` times
a periodic function, and is at most `C` times the window `k` about `x`. -/
theorem norm_centredSum_le {B : Space → H} {y : Space} (hp : IsLatticePeriodic e n B)
    (h : ∀ r, |f (r - y)| * ‖B r‖ ≤ C * k (r - x)) :
    ‖centredSum e n z fun r => wrap e n f (r - y) • B r‖ ≤ C * totalDensity e n z k x := by
  have le (r) : ‖wrap e n f (r - y) • B r‖ ≤ C * wrap e n k (r - x) :=
    (((falls f).hasSum _).smul_const _).norm_le_of_bounded (((falls k).hasSum _).mul_left C)
      fun m => by simpa [norm_smul, hp m, add_sub_right_comm] using h (r + latticeVector e n m)
  have := T.volume_pos
  --> this : 0 < cellVolume e
  grw [centredSum, norm_sub_le, norm_sum_le_of_le _ fun _ _ => le _,
    norm_smul_of_nonneg (by positivity), norm_integral_le_of_norm_le hasMean (.of_forall le)]
  --> ⊢ ∑ b, C * wrap e n (⇑k) ((z b).1 - x) + (cellVolume e)⁻¹ * ∫ (x_1 : Space) in region e n, C * wrap e n (⇑k) (x_1 - x) ∂volume ≤ C * totalDensity e n z k x
  simp [totalDensity, localDensity, integral_const_mul, mul_add, mul_sum, mul_left_comm]

theorem le_exp_sub_one (t : ℝ) : t ≤ exp (t - 1) := by linarith [add_one_le_exp (t - 1)]

/-- The sum of an exponential of the local density over the electrons is at most a multiple of its
integral over space, for a window `f` that is a little higher and narrower than `k`. The probability
density `b` blurs `f` to the width of `k`, which is at most `s` times the result. -/
theorem sum_exp_localDensity_le {b : Kernel} {s c : ℝ} (pos : ∀ x, 0 ≤ b x) (one : ∫ x, b x = 1)
    (hs : s ∈ Set.Ico 0 1) (hc : 0 ≤ c) (hb : ∀ x, mirror b x ≤ c * (f ⋆ b) x)
    (hk : ∀ x, k x ≤ s * (f ⋆ b) x) :
    ∑ i, exp (localDensity e n z k (z i).1) ≤
      c * (exp (-1) / (1 - s)) * ∫ y in region e n, exp (localDensity e n z f y) := by
  have pos' := wrap_nonneg (e := e) (n := n) pos
  --> pos' : ∀ (x : Space), 0 ≤ wrap e n (⇑b) x
  have rest := sub_pos.2 hs.2
  --> rest : 0 < 1 - s
  set R := localDensity e n z f with hR
  --> ⊢ ∑ i, rexp (localDensity e n z k (z i).1) ≤ c * (rexp (-1) / (1 - s)) * ∫ (y : Space) in region e n, rexp (R y)
  have : Continuous R := by fun_prop
  -- Jensen's inequality blurs each electron, which leaves the exponential times a density.
  have jensen (x) : exp (localDensity e n z k x) ≤
      ∫ y in region e n, exp (s * R y) * wrap e n b (y - x) := by
    grw [localDensity_le z hk]
    --> ⊢ rexp (s * localDensity e n z ((convolution f) b) x) ≤ …
    generalize hm : s * localDensity e n z (f ⋆ b) x = m
    --> m : ℝ;  hm : s * localDensity e n z ((convolution f) b) x = m
    --> ⊢ rexp m ≤ ∫ (y : Space) in region e n, rexp (s * R y) * wrap e n (⇑b) (y - x)
    have tangent (t) : exp m * (t - m + 1) ≤ exp t := by
      grw [add_one_le_exp, ← exp_add, add_sub_cancel]
    refine (mean_mono fun y => mul_le_mul_of_nonneg_right (tangent _) (pos' _)).trans_eq' ?_
    --> ⊢ ∫ (x_1 : Space) in region e n, rexp m * (s * R x_1 - m + 1) * wrap e n (⇑b) (x_1 - x) = rexp m
    simp (disch := fun_prop) only [mul_assoc, add_mul, sub_mul, integral_const_mul, mean_add,
      mean_sub]
    --> ⊢ rexp m * (((s * ∫ (a : Space) in region e n, R a * wrap e n (⇑b) (a - x)) - m * ∫ (a : Space) in region e n, wrap e n (⇑b) (a - x)) + 1 * ∫ (a : Space) in region e n, wrap e n (⇑b) (a - x)) = rexp m
    simp [hR, ← localDensity_convolution, hm, one]
  -- The unused part `1 - s` of the exponent pays for that density.
  have young (t u) : exp (s * t) * u ≤ exp (-1) / (1 - s) * (s * exp t + (1 - s) * exp u) := by
    have convex := convexOn_exp.2 (Set.mem_univ t) (Set.mem_univ u) hs.1 rest.le (by ring)
    --> convex : rexp (s • t + (1 - s) • u) ≤ s • rexp t + (1 - s) • rexp u
    simp only [smul_eq_mul] at convex
    --> convex : rexp (s * t + (1 - s) * u) ≤ s * rexp t + (1 - s) * rexp u
    grw [← convex, div_mul_eq_mul_div, le_div_iff₀' rest, mul_left_comm, le_exp_sub_one (_ * u),
      ← exp_add, ← exp_add]
    --> ⊢ rexp (s * t + ((1 - s) * u - 1)) ≤ rexp (-1 + (s * t + (1 - s) * u))
    exact le_of_eq (by ring_nf)
  calc _ ≤ ∫ y in region e n, exp (s * R y) * localDensity e n z (mirror b) y := by
        grw [jensen]
        --> ⊢ ∑ i, ∫ (y : Space) in region e n, rexp (s * R y) * wrap e n (⇑b) (y - (z i).1) ≤ …
        simp (disch := fun_prop) only [localDensity, wrap_mirror, neg_sub, mul_sum,
          mean_sum, le_rfl]
    _ ≤ ∫ y in region e n, c * ∫ x in region e n,
        exp (-1) / (1 - s) * (s * exp (R y) + (1 - s) * exp (R x)) * wrap e n b (x - y) := by
      refine mean_mono fun y => ?_
      --> y : Space
      --> ⊢ rexp (s * R y) * localDensity e n z (mirror b) y ≤ c * ∫ (x : Space) in region e n, rexp (-1) / (1 - s) * (s * rexp (R y) + (1 - s) * rexp (R x)) * wrap e n (⇑b) (x - y)
      grw [localDensity_le z hb, localDensity_convolution, mul_left_comm, ← integral_const_mul]
      --> ⊢ c * ∫ (a : Space) in region e n, rexp (s * R y) * (localDensity e n z f a * wrap e n (⇑b) (a - y)) ≤ …
      gcongr c * ?_
      --> ⊢ ∫ (a : Space) in region e n, rexp (s * R y) * (localDensity e n z f a * wrap e n (⇑b) (a - y)) ≤ ∫ (x : Space) in region e n, rexp (-1) / (1 - s) * (s * rexp (R y) + (1 - s) * rexp (R x)) * wrap e n (⇑b) (x - y)
      exact mean_mono fun x =>
        (mul_assoc ..).ge.trans (mul_le_mul_of_nonneg_right (young ..) (pos' _))
    _ = _ := by
      simp (disch := fun_prop) only [mul_assoc, add_mul, integral_const_mul, mean_add]
      --> ⊢ c * (rexp (-1) / (1 - s) * ((s * ∫ (a : Space) in region e n, rexp (R a) * ∫ (a_1 : Space) in region e n, wrap e n (⇑b) (a_1 - a)) + (1 - s) * ∫ (a : Space) (a_1 : Space) in region e n, rexp (R a_1) * wrap e n (⇑b) (a_1 - a))) = c * (rexp (-1) / (1 - s) * …)
      rw [mean_comm]
      --> ⊢ c * (rexp (-1) / (1 - s) * (… + (1 - s) * ∫ (y : Space) (x : Space) in region e n, rexp (R y) * wrap e n (⇑b) (y - x))) = …
      simp [integral_const_mul, one, ← add_mul]

/-- The choices that we make for Schur's test. -/
structure Window where
  /-- The window is the convolution of this kernel with itself. -/
  root : Kernel
  /-- The density under the window should seldom exceed this. -/
  ceiling : ℝ
  /-- We bound the density above the ceiling by an exponential with this rate. -/
  rate : ℝ
  /-- The crude bounds count the electrons under these two kernels. -/
  (near far : Kernel)
  even : mirror root = root
  nonneg : ∀ x, 0 ≤ (root ⋆ root) x ∧ 0 ≤ near x ∧ 0 ≤ far x
  pos : 0 < ceiling ∧ 0 < rate

namespace Window

variable (W : Window)

/-- The window under which we need an exponential moment of the density. It pays for the density
above the ceiling, and for the square of a crude bound. -/
def alarm : Kernel := W.rate • (W.root ⋆ W.root) + (2 : ℝ) • (W.near + W.far)

/-- The constant in the risk, at the mean density `ρ`. It falls exponentially with the ceiling. -/
def riskFactor (ρ : ℝ) : ℝ :=
  exp (2 * ρ * ((∫ x, W.near x) + ∫ x, W.far x) - W.rate * W.ceiling - 1) / W.rate

variable (e n) in
/-- What we pay for crowds: a small constant times an exponential of the density near each
electron. -/
def risk : ℝ := W.riskFactor (cellVolume e)⁻¹ * ∑ i, exp (localDensity e n z W.alarm (z i).1)

@[fun_prop]
theorem continuous_risk : Continuous fun z : Config N => W.risk e n z := by unfold risk; /-> ⊢ Continuous fun z => W.riskFactor (cellVolume e)⁻¹ * ∑ i, rexp (localDensity e n z W.alarm (z i).1) -/ fun_prop

/-- **Schur's test.** The matrix of the window between the electrons is at most the ceiling, up to
the risk. The vectors `a i` may grow exponentially with the number of electrons nearby. -/
theorem schur (a : Fin N → H)
    (h : ∀ i, ‖a i‖ ≤
      C * exp (totalDensity e n z W.near (z i).1 + totalDensity e n z W.far (z i).1)) :
    ∑ i, ∑ j, ⟪a i, a j⟫ * wrap e n (W.root ⋆ W.root) ((z i).1 - (z j).1) ≤
      W.ceiling * ∑ i, ‖a i‖ ^ 2 + C ^ 2 * W.risk e n z := by
  have rate := W.pos.2
  --> rate : 0 < W.rate
  have symm := wrap_sub_comm (e := e) (n := n) (k := W.root ⋆ W.root) (by simp [W.even])
  --> symm : ∀ (x y : Space), wrap e n (⇑((convolution W.root) W.root)) (x - y) = wrap e n (⇑((convolution W.root) W.root)) (y - x)
  have squares := sum_nonneg fun i (_ : i ∈ univ) => sum_nonneg fun j (_ : j ∈ univ) =>
    mul_nonneg (sq_nonneg ‖a i - a j‖)
      (wrap_nonneg (e := e) (n := n) (W.nonneg · |>.1) ((z i).1 - (z j).1))
  -- Since `2 ⟪a i, a j⟫ ≤ ‖a i‖² + ‖a j‖²`, each vector meets only the sum of its row.
  --> squares : 0 ≤ ∑ i, ∑ i_1, ‖a i - a i_1‖ ^ 2 * wrap e n (⇑((convolution W.root) W.root)) ((z i).1 - (z i_1).1)
  trans ∑ i, ‖a i‖ ^ 2 * localDensity e n z (W.root ⋆ W.root) (z i).1
  --> ⊢ … ≤ ∑ i, ‖a i‖ ^ 2 * localDensity e n z ((convolution W.root) W.root) (z i).1
  · simp only [norm_sub_sq_real, add_mul, sub_mul, sum_add_distrib, sum_sub_distrib] at squares
    --> squares : 0 ≤ ∑ x, ∑ x_1, ‖a x‖ ^ 2 * wrap e n (⇑((convolution W.root) W.root)) ((z x).1 - (z x_1).1) - ∑ x, ∑ x_1, 2 * ⟪a x, a x_1⟫ * wrap e n (⇑((convolution W.root) W.root)) ((z x).1 - (z x_1).1) + ∑ x, ∑ x_1, ‖a x_1‖ ^ 2 * wrap e n (⇑((convolution W.root) W.root)) ((z x).1 - (z x_1).1)
    rw [sum_comm (f := fun _ j => ‖a j‖ ^ 2 * _)] at squares
    --> squares : 0 ≤ … + ∑ y, ∑ x, ‖a y‖ ^ 2 * wrap e n (⇑((convolution W.root) W.root)) ((z x).1 - (z y).1)
    simp only [mul_assoc, ← mul_sum, localDensity, symm] at squares ⊢
    --> squares : 0 ≤ ∑ x, ‖a x‖ ^ 2 * ∑ i, wrap e n (⇑((convolution W.root) W.root)) ((z x).1 - (z i).1) - 2 * ∑ i, ∑ i_1, ⟪a i, a i_1⟫ * wrap e n (⇑((convolution W.root) W.root)) ((z i).1 - (z i_1).1) + ∑ x, ‖a x‖ ^ 2 * ∑ i, wrap e n (⇑((convolution W.root) W.root)) ((z x).1 - (z i).1)
    --> ⊢ … ≤ ∑ x, ‖a x‖ ^ 2 * ∑ x_1, wrap e n (⇑((convolution W.root) W.root)) ((z x).1 - (z x_1).1)
    linarith
  -- The part of that sum above the ceiling is at most an exponential, and it alone gets the crude
  -- bound.
  --> ⊢ ∑ i, ‖a i‖ ^ 2 * localDensity e n z ((convolution W.root) W.root) (z i).1 ≤ …
  simp only [risk, mul_sum, ← sum_add_distrib]
  --> ⊢ … ≤ ∑ x, (W.ceiling * ‖a x‖ ^ 2 + C ^ 2 * (W.riskFactor (cellVolume e)⁻¹ * rexp (localDensity e n z W.alarm (z x).1)))
  gcongr with i
  --> i : Fin N;  a✝ : i ∈ univ
  --> ⊢ … ≤ W.ceiling * ‖a i‖ ^ 2 + C ^ 2 * (W.riskFactor (cellVolume e)⁻¹ * rexp (localDensity e n z W.alarm (z i).1))
  rw [← sub_le_iff_le_add', mul_comm W.ceiling, ← mul_sub]
  --> ⊢ ‖a i‖ ^ 2 * (… - W.ceiling) ≤ …
  grw [(le_div_iff₀' rate).2 (le_exp_sub_one (W.rate * (_ - W.ceiling))), h]
  --> ⊢ (C * rexp (totalDensity e n z W.near (z i).1 + totalDensity e n z W.far (z i).1)) ^ 2 * (rexp (W.rate * … - 1) / W.rate) ≤ …
  simp only [mul_pow, ← exp_nat_mul, riskFactor, mul_assoc, mul_div, div_mul_eq_mul_div, ← exp_add,
    totalDensity, alarm, localDensity, wrap_add, wrap_smul, sum_add_distrib, ← mul_sum]
  exact le_of_eq (by ring_nf)

variable [CompleteSpace H]

/-- The dual of Schur's test. Let `a i` be the value at electron `i` of the field `L`, smoothed by
the root of the window. Then their squares add up to at most the ceiling times `∫ ‖L‖²`, up to the
risk. -/
theorem sum_sq_le {L : Space → H} (hL : Continuous L) {a : Fin N → H}
    (mean : ∀ i, ∫ y in region e n, wrap e n W.root (y - (z i).1) • L y = a i)
    (h : ∀ i, ‖a i‖ ≤
      C * exp (totalDensity e n z W.near (z i).1 + totalDensity e n z W.far (z i).1)) :
    ∑ i, ‖a i‖ ^ 2 ≤
      W.ceiling * (∫ y in region e n, ‖L y‖ ^ 2) + C ^ 2 * W.risk e n z / W.ceiling := by
  -- Spread the values `a i` out again. Schur's test bounds the norm of this field, and its inner
  -- product with `L` is the sum that we want.
  let D (y) := ∑ i, wrap e n W.root (y - (z i).1) • a i
  have dual {L : Space → H} (hL : Continuous L) : ∫ y in region e n, ⟪D y, L y⟫ =
      ∑ i, ⟪a i, ∫ y in region e n, wrap e n W.root (y - (z i).1) • L y⟫ := by
    simp (disch := fun_prop) only [D, sum_inner, mean_sum, real_inner_smul_left]
    --> ⊢ ∑ i, ∫ (x : Space) in region e n, wrap e n (⇑W.root) (x - (z i).1) * ⟪a i, L x⟫ = …
    simp only [← real_inner_smul_right]
    --> ⊢ ∑ x, ∫ (x_1 : Space) in region e n, ⟪a x, wrap e n (⇑W.root) (x_1 - (z x).1) • L x_1⟫ = …
    exact sum_congr rfl fun _ _ => integral_inner hasMean _
  have hD : Continuous D := by fun_prop
  have test : ∫ y in region e n, ⟪D y, D y⟫ ≤ _ := (W.schur z a h).trans_eq' <| by
    --> ⊢ ∑ i, ∑ j, ⟪a i, a j⟫ * wrap e n (⇑((convolution W.root) W.root)) ((z i).1 - (z j).1) = ∫ (y : Space) in region e n, ⟪D y, D y⟫
    rw [dual hD]
    --> ⊢ … = ∑ i, ⟪a i, ∫ (y : Space) in region e n, wrap e n (⇑W.root) (y - (z i).1) • D y⟫
    congr! 1 with i
    --> i : Fin N;  a✝ : i ∈ univ
    --> ⊢ ∑ j, ⟪a i, a j⟫ * wrap e n (⇑((convolution W.root) W.root)) ((z i).1 - (z j).1) = ⟪a i, ∫ (y : Space) in region e n, wrap e n (⇑W.root) (y - (z i).1) • D y⟫
    simp (disch := fun_prop) only [wrap_sub_comm W.even _ (z i).1, D, smul_sum, smul_smul, mean_sum,
      integral_smul_const, integral_wrap_mul_wrap, inner_sum, real_inner_smul_right,
      mul_comm ⟪_, _⟫]
  --> test : ∫ (y : Space) in region e n, ⟪D y, D y⟫ ≤ W.ceiling * ∑ i, ‖a i‖ ^ 2 + C ^ 2 * risk e n z W
  have square : 0 ≤ ∫ y in region e n, ‖D y - W.ceiling • L y‖ ^ 2 := by positivity
  simp (disch := fun_prop) only [norm_sub_sq_real, mean_add, mean_sub, real_inner_smul_right,
    norm_smul_of_nonneg W.pos.1.le, mul_pow, integral_const_mul, dual hL, mean,
    real_inner_self_eq_norm_sq] at square test
  --> square : 0 ≤ (∫ (x : Space) in region e n, ‖D x‖ ^ 2) - 2 * (W.ceiling * ∑ x, ‖a x‖ ^ 2) + W.ceiling ^ 2 * ∫ (a : Space) in region e n, ‖L a‖ ^ 2
  --> test : ∫ (y : Space) in region e n, ‖D y‖ ^ 2 ≤ W.ceiling * ∑ i, ‖a i‖ ^ 2 + C ^ 2 * risk e n z W
  rw [← sub_le_iff_le_add', le_div_iff₀ W.pos.1]
  --> ⊢ (∑ i, ‖a i‖ ^ 2 - W.ceiling * ∫ (y : Space) in region e n, ‖L y‖ ^ 2) * W.ceiling ≤ C ^ 2 * risk e n z W
  linarith

/-- The squares of a smoothed density at the electrons are at most the ceiling times a sum over
pairs, up to the risk. A charge at `x` may carry a vector `B x`. -/
theorem sum_centredSum_sq_le (hN : N = n ^ 3) {B : Space → H} {κ : Space → ℝ} (hC : 0 ≤ C)
    (hk : ∀ x, |(k ⋆ W.root) x| ≤ C * W.far x) (gram : ∀ x y, ⟪B x, B y⟫ = κ (x - y))
    (hp : IsLatticePeriodic e n B) (hB : Continuous B := by fun_prop) :
    ∑ i, ‖centredSum e n z fun x => wrap e n (k ⋆ W.root) (x - (z i).1) • B x‖ ^ 2 ≤
      W.ceiling * (centredPairSum e n z fun r => κ r * wrap e n (k ⋆ mirror k) r) +
        κ 0 * C ^ 2 * W.risk e n z / W.ceiling := by
  have hκ : κ = fun x => ⟪B x, B 0⟫ := by simp [gram]
  have size (x) : ‖B x‖ = ‖B 0‖ := by simp only [norm_eq_sqrt_real_inner, gram, sub_self]
  rw [← integral_centredSum_sq z k hN gram
      (fun m r => by simp [hκ, hp m]) hB (by rw [hκ]; /-> ⊢ Continuous fun x => ⟪B x, B 0⟫ -/ fun_prop),
    congrFun hκ, real_inner_self_eq_norm_sq, ← mul_pow]
  --> ⊢ … ≤ (W.ceiling * ∫ (y : Space) in region e n, ‖centredSum e n z fun x => wrap e n (⇑k) (x - y) • B x‖ ^ 2) + (‖B 0‖ * C) ^ 2 * risk e n z W / W.ceiling
  refine W.sum_sq_le z (by fun_prop) (fun i => ?_) fun i =>
    (norm_centredSum_le (C := ‖B 0‖ * C) (k := W.far) (x := (z i).1) z hp fun r => ?_).trans ?_
  --> i : Fin N
  --> ⊢ (∫ (y : Space) in region e n, wrap e n (⇑W.root) (y - (z i).1) • …) = centredSum e n z fun x => wrap e n (⇑((convolution k) W.root)) (x - (z i).1) • B x
  · simp (disch := fun_prop) only [← centredSum_smul, integral_centredSum, smul_smul,
      integral_smul_const, mul_comm (wrap e n W.root _), integral_wrap_mul_wrap]
  --> i : Fin N;  r : Space
  --> ⊢ |((convolution k) W.root) (r - (z i).1)| * ‖B r‖ ≤ ‖B 0‖ * C * W.far (r - (z i).1)
  · grw [hk, size, ← mul_rotate]
  --> i : Fin N
  --> ⊢ ‖B 0‖ * C * totalDensity e n z W.far (z i).1 ≤ ‖B 0‖ * C * rexp (totalDensity e n z W.near (z i).1 + totalDensity e n z W.far (z i).1)
  · grw [← totalDensity_nonneg z (W.nonneg · |>.2.1), zero_add, ← add_one_le_exp, ← zero_le_one,
      add_zero]

/-- A crude bound on `δρ` times a smoothed density, under the window about `x`. The first factor
counts the electrons under `near`, and the second those under `far`. -/
theorem norm_centredSum_centredSum_le (hC : 0 ≤ C)
    (h : ∀ x y, |f (y - x)| * (W.root ⋆ W.root) x ≤ C * W.near x * W.far y) (x : Space) :
    ‖centredSum e n z fun r =>
        wrap e n (W.root ⋆ W.root) (r - x) * centredSum e n z fun s => wrap e n f (s - r)‖ ≤
      C * exp (-2) * exp (totalDensity e n z W.near x + totalDensity e n z W.far x) := by
  have := totalDensity_nonneg (e := e) (n := n) z (W.nonneg · |>.2.1) x
  --> this : 0 ≤ totalDensity e n z W.near x
  refine (norm_centredSum_le (C := C * totalDensity e n z W.far x) (k := W.near) (x := x) z
    (fun _ _ => by simp) fun r => ?_).trans ?_
  --> r : Space
  --> ⊢ |((convolution W.root) W.root) (r - x)| * ‖…‖ ≤ C * totalDensity e n z W.far x * W.near (r - x)
  · rw [← norm_eq_abs, ← norm_smul, ← centredSum_smul, mul_right_comm]
    --> ⊢ ‖centredSum e n z fun x_1 => … • wrap e n (⇑f) (x_1 - r)‖ ≤ C * W.near (r - x) * totalDensity e n z W.far x
    simp only [smul_eq_mul, mul_comm _ (wrap e n f _)]
    --> ⊢ ‖centredSum e n z fun x_1 => wrap e n (⇑f) (x_1 - r) * …‖ ≤ …
    exact norm_centredSum_le z (fun _ _ => rfl) fun s => by
      --> s : Space
      --> ⊢ |f (s - r)| * ‖((convolution W.root) W.root) (r - x)‖ ≤ C * W.near (r - x) * W.far (s - x)
      simpa [abs_of_nonneg (W.nonneg _).1] using h (r - x) (s - x)
  --> ⊢ C * totalDensity e n z W.far x * totalDensity e n z W.near x ≤ …
  · nth_grw 1 [le_exp_sub_one (totalDensity e n z W.far x),
      le_exp_sub_one (totalDensity e n z W.near x)]
    --> ⊢ C * rexp (totalDensity e n z W.far x - 1) * rexp (totalDensity e n z W.near x - 1) ≤ …
    simp only [mul_assoc, ← exp_add]
    --> ⊢ C * rexp (totalDensity e n z W.far x - 1 + (totalDensity e n z W.near x - 1)) ≤ C * rexp (-2 + …)
    exact le_of_eq (by ring_nf)

end Window

end Jellium.Brake

end

end Jellium.Upper.Brake.Crowds

section Jellium.Upper.Brake.Test

/-!
# The test field, and its divergence

Write one component of the brake's force as `F = g ⋆ X`, where `g` is the root of the window, and
`X` is `δρ` smoothed by an odd kernel `w`. The sum of `F²` over the electrons exceeds its value in a
uniform fluid by `⟪X, Δ X⟫`. Here the operator `Δ = g δρ g` is the `fluctuation`, so this term is
cubic in the density.

In `Stein.lean` we shall integrate by parts against the *test field* `A = Δ X + λ Δ² X`. Since
`⟪A, X⟫ = ⟪X, Δ X⟫ + λ ‖Δ X‖²`, that gives us the cubic term, and a quartic one that can absorb
errors. This file bounds the two terms that come out, for one configuration. The bounds consist of a
sum over pairs, a multiple of `‖Δ X‖²`, and the risk of crowds.

## Main statements

* `Covers.norm_centredField_le`: but for crowds, `g ρ g - M / 2` has a norm of at most `M / 2`,
  where `M` is the ceiling.
* `Covers.sum_testSlope_le` bounds the *divergence* `∑ᵢ ⟪∇ᵢ A, ∇ᵢ X⟫`. For a Gaussian field, its
  terms would be Wick's contractions.
-/

open MeasureTheory Finset Real InnerProductSpace Jellium.Math
open scoped Shortcuts RealInnerProductSpace

noncomputable section

namespace Jellium.Brake

section Hilbert

variable {H : Type} [NormedAddCommGroup H] [InnerProductSpace ℝ H]

/-- The operator `|A⟩⟨B|`. -/
def dyad (A B : H) : H →L[ℝ] H := rankOne ℝ A B

theorem dyad_apply (A B C : H) : dyad A B C = ⟪C, B⟫ • A := by simp [dyad, real_inner_comm C]

@[fun_prop]
theorem continuous_dyad : Continuous fun p : H × H => dyad p.1 p.2 :=
  ((rankOne ℝ).continuous.comp continuous_fst).clm_apply (𝕜 := ℝ) continuous_snd

theorem hasDerivAt_dyad {A : ℝ → H} {A' : H} {t : ℝ} (h : HasDerivAt A A' t) :
    HasDerivAt (fun t => dyad (A t) (A t)) (dyad A' (A t) + dyad (A t) A') t :=
  let L : H →L[ℝ] H →L[ℝ] H →L[ℝ] H := rankOne ℝ
  (L.hasDerivAt_of_bilinear (fun _ => h) fun _ => h).congr_deriv (add_comm ..)

/-- Young's inequality, with the weight `t`. -/
theorem young {t : ℝ} (ht : 0 < t) (c : ℝ) (A B : H) :
    c * ⟪A, B⟫ ≤ t * ‖A‖ ^ 2 + c ^ 2 / (4 * t) * ‖B‖ ^ 2 := by
  refine sub_nonneg.1 ((mul_nonneg ht.le (sq_nonneg ‖A - (c / (2 * t)) • B‖)).trans_eq ?_)
  --> ⊢ t * ‖A - (c / (2 * t)) • B‖ ^ 2 = t * ‖A‖ ^ 2 + c ^ 2 / (4 * t) * ‖B‖ ^ 2 - c * ⟪A, B⟫
  simp only [norm_sub_sq_real, real_inner_smul_right, norm_smul, mul_pow, norm_eq_abs, sq_abs]
  --> ⊢ t * (‖A‖ ^ 2 - 2 * (c / (2 * t) * ⟪A, B⟫) + (c / (2 * t)) ^ 2 * ‖B‖ ^ 2) = …
  field

end Hilbert

variable (e : Fin 3 → Space) (n : ℕ) {N : ℕ} [IsTorus e n] (z : Config N) (g k : Kernel)
  (a : Fin 3) (x : Space)

/-! ### The density as an operator -/

/-- The operator `Δ = g δρ g` on fields. It smooths by `g`, multiplies by the density less its mean,
and smooths again. -/
def fluctuation : TorusField e n →L[ℝ] TorusField e n :=
  centredSum e n z fun x => dyad (fieldAround e n g x) (fieldAround e n g x)

/-- The derivative of the `fluctuation`, when an electron at `x` moves along the axis `a`. -/
def fluctuationSlope : TorusField e n →L[ℝ] TorusField e n :=
  dyad (fieldAround e n (∂[a] g) x) (fieldAround e n g x) +
    dyad (fieldAround e n g x) (fieldAround e n (∂[a] g) x)

variable {e n} (A B : TorusField e n)

@[fun_prop]
theorem continuous_fluctuation : Continuous fun z : Config N => fluctuation e n z g := by
  unfold fluctuation; /-> ⊢ Continuous fun z => centredSum e n z fun x => dyad (fieldAround e n g x) (fieldAround e n g x) -/ fun_prop

@[fun_prop]
theorem continuous_fluctuationSlope : Continuous (fluctuationSlope e n g a) := by
  unfold fluctuationSlope; /-> ⊢ Continuous fun x => dyad (fieldAround e n (∂[a] g) x) (fieldAround e n g x) + dyad (fieldAround e n g x) (fieldAround e n (∂[a] g) x) -/ fun_prop

theorem fluctuation_apply :
    fluctuation e n z g A =
      centredSum e n z fun x => ⟪A, fieldAround e n g x⟫ • fieldAround e n g x := by
  simp only [← dyad_apply]
  --> ⊢ (fluctuation e n z g) A = centredSum e n z fun x => (dyad (fieldAround e n g x) (fieldAround e n g x)) A
  exact map_centredSum (f := fun x => dyad (fieldAround e n g x) (fieldAround e n g x)) z
    (.apply ℝ _ A)

theorem fluctuationSlope_apply :
    fluctuationSlope e n g a x A = ⟪A, fieldAround e n g x⟫ • fieldAround e n (∂[a] g) x +
      ⟪A, fieldAround e n (∂[a] g) x⟫ • fieldAround e n g x := by
  simp [fluctuationSlope, dyad_apply]

theorem inner_fluctuation :
    ⟪fluctuation e n z g A, B⟫ =
      centredSum e n z fun x => ⟪B, fieldAround e n g x⟫ * ⟪A, fieldAround e n g x⟫ := by
  rw [real_inner_comm, fluctuation_apply, inner_centredSum _ _ (by fun_prop)]
  --> ⊢ (centredSum e n z fun x => ⟪B, ⟪A, fieldAround e n g x⟫ • fieldAround e n g x⟫) = …
  simp only [real_inner_smul_right, mul_comm]

theorem fluctuation_symm : ⟪fluctuation e n z g A, B⟫ = ⟪A, fluctuation e n z g B⟫ := by
  simp only [← real_inner_comm A (fluctuation e n z g B), inner_fluctuation, mul_comm]

theorem hasPartial_fluctuation (i : Fin N) :
    HasPartial i a (fluctuation e n · g) fun z => fluctuationSlope e n g a (z i).1 :=
  hasPartial_centredSum (f' := fluctuationSlope e n g a) i fun x t =>
    hasDerivAt_dyad (hasDerivAt_fieldAround g x a t)

/-- The value of a smoothed density at `x`, after a second smoothing by `g`. -/
theorem inner_centredSum_fieldAround :
    ⟪centredSum e n z (fieldAround e n k), fieldAround e n g x⟫ =
      centredSum e n z fun y => wrap e n (k ⋆ mirror g) (y - x) := by
  simp only [centredSum_inner z _ (continuous_fieldAround k), inner_fieldAround]

/-! ### The test field -/

/-- The choices that we make for the whole inequality. -/
structure Design extends Window where
  /-- The ratio of the current to the density in the operator that nearly annihilates the state. -/
  μ : ℝ
  /-- The weights in three uses of Young's inequality. -/
  (α β γ : ℝ)
  /-- The constants of the crude bounds. -/
  (C₁ C₂ : ℝ)
  weights : 0 ≤ μ ∧ 0 < α ∧ 0 < β ∧ 0 < γ ∧ 0 ≤ C₁ ∧ 0 ≤ C₂

namespace Design

variable (D : Design) (w : Kernel)

/-- The weight `λ` of the second term in the test field. It is the multiple of `‖Δ X‖²` that our
three uses of Young's inequality cost. -/
def gain : ℝ := D.α + D.β * (D.ceiling / 2) ^ 2 + 3 * (D.μ / 2) * D.γ

/-- The crude bounds hold for the odd force `w ⋆ g`. -/
structure Covers : Prop where
  odd : mirror w = -w
  /-- The force of one electron lies below the kernel `far`. -/
  force : ∀ x, |(w ⋆ D.root) x| ≤ D.C₁ * D.far x
  /-- So do its derivatives. -/
  slope : ∀ a x, |(∂[a] w ⋆ D.root) x| ≤ D.C₁ * D.far x
  /-- The force of an electron at `y` on one at `x`, under the window, lies below a product of two
  kernels about the window's centre. -/
  shifted : ∀ x y, |(w ⋆ D.root) (y - x)| * (D.root ⋆ D.root) x ≤ D.C₂ * D.near x * D.far y

/-- The pair potential that bounds the divergence along one axis. The map `ev` evaluates a kernel,
either on a torus or in all of space. -/
def contraction (ev : Kernel → Space → ℝ) (r : Space) : ℝ :=
  letI g := D.root
  ev (∂[a] w ⋆ g) r * ev (∂[a] w ⋆ g) r + ev (∂[a] w ⋆ g) 0 * ev (w ⋆ mirror (∂[a] g)) r +
    (D.gain * ev (∂[a] w ⋆ g) 0) ^ 2 / (4 * D.γ) * ev (∂[a] g ⋆ mirror (∂[a] g)) r +
    D.gain * D.ceiling / 2 * (ev (∂[a] g ⋆ mirror (∂[a] g)) 0 * ev (w ⋆ mirror w) r +
      ev (g ⋆ g) 0 * ev (∂[a] w ⋆ mirror (∂[a] w)) r +
      3 * (ev (g ⋆ g) r * ev (∂[a] w ⋆ mirror (∂[a] w)) r))

/-- The weight of the risk in the bound on the divergence along one axis. -/
def contractionPremium (ev : Kernel → Space → ℝ) : ℝ :=
  D.gain * D.C₁ ^ 2 / (2 * D.ceiling) *
    (ev (∂[a] D.root ⋆ mirror (∂[a] D.root)) 0 + 4 * ev (D.root ⋆ D.root) 0)

variable (e n)

/-- The field `Δ X`, which is quadratic in the density. -/
def deltaField : TorusField e n := fluctuation e n z D.root (centredSum e n z (fieldAround e n w))

/-- The test field `Δ X + λ Δ² X`. -/
def test : TorusField e n :=
  D.deltaField e n z w + D.gain • fluctuation e n z D.root (D.deltaField e n z w)

/-- The derivative of the test field, when an electron at `x` moves along the axis `a`. -/
def testSlope : TorusField e n :=
  letI Y' := fluctuationSlope e n D.root a x (centredSum e n z (fieldAround e n w)) +
    fluctuation e n z D.root (fieldAround e n (∂[a] w) x)
  Y' +
    D.gain • (fluctuationSlope e n D.root a x (D.deltaField e n z w) + fluctuation e n z D.root Y')

/-- The field `(g ρ g - M / 2) Δ X`, where `ρ` is the density of the electrons alone, and `M` is the
ceiling. -/
def centredField : TorusField e n :=
  ∑ i, ⟪D.deltaField e n z w, fieldAround e n D.root (z i).1⟫ • fieldAround e n D.root (z i).1 -
    (D.ceiling / 2) • D.deltaField e n z w

variable {e n}

@[fun_prop]
theorem continuous_deltaField : Continuous fun z : Config N => D.deltaField e n z w := by
  unfold deltaField; /-> ⊢ Continuous fun z => (fluctuation e n z D.root) (centredSum e n z (fieldAround e n w)) -/ fun_prop

@[fun_prop]
theorem continuous_test : Continuous fun z : Config N => D.test e n z w := by unfold test; /-> ⊢ Continuous fun z => deltaField e n z D w + D.gain • (fluctuation e n z D.root) (deltaField e n z D w) -/ fun_prop

@[fun_prop]
theorem continuous_testSlope :
    Continuous fun p : Config N × Space => D.testSlope e n p.1 a p.2 w := by
  unfold testSlope; /-> ⊢ Continuous fun p => (fluctuationSlope e n D.root a p.2) (centredSum e n p.1 (fieldAround e n w)) + (fluctuation e n p.1 D.root) (fieldAround e n (∂[a] w) p.2) + D.gain • ((fluctuationSlope e n D.root a p.2) (deltaField e n p.1 D w) + (fluctuation e n p.1 D.root) ((fluctuationSlope e n D.root a p.2) (centredSum e n p.1 (fieldAround e n w)) + (fluctuation e n p.1 D.root) (fieldAround e n (∂[a] w) p.2))) -/ fun_prop

theorem hasPartial_test (i : Fin N) :
    HasPartial i a (D.test e n · w) fun z => D.testSlope e n z a (z i).1 w := fun t z =>
  have Δ := hasPartial_fluctuation (e := e) (n := n) D.root a i t z
  have Y := Δ.clm_apply
    (hasPartial_centredSum (e := e) (n := n) i (hasDerivAt_fieldAround w · a) t z)
  Y.add ((Δ.clm_apply Y).const_smul D.gain)

variable {D w} (hw : D.Covers w)
include hw

/-! ### The bounds -/

/-- But for crowds, the operator `g ρ g` lies between 0 and the ceiling `M`. So its distance from
`M / 2` is at most `M / 2`. -/
theorem Covers.norm_centredField_le :
    ‖D.centredField e n z w‖ ^ 2 ≤
      (D.ceiling / 2) ^ 2 * ‖D.deltaField e n z w‖ ^ 2 + (D.C₂ * exp (-2)) ^ 2 * D.risk e n z := by
  have test := D.schur (e := e) (n := n) (C := D.C₂ * exp (-2)) z
    (fun i => ⟪D.deltaField e n z w, fieldAround e n D.root (z i).1⟫) fun i => by
      --> i : Fin N
      --> ⊢ ‖⟪deltaField e n z D w, fieldAround e n D.root (z i).1⟫‖ ≤ D.C₂ * rexp (-2) * rexp (totalDensity e n z D.near (z i).1 + totalDensity e n z D.far (z i).1)
      simpa only [deltaField, inner_fluctuation, inner_centredSum_fieldAround, inner_fieldAround,
          D.even, wrap_sub_comm (k := D.root ⋆ D.root) (by simp [D.even]) (z i).1] using
        D.norm_centredSum_centredSum_le z (by simp only [D.weights]) hw.shifted _
  --> test : ∑ i, ∑ j, ⟪⟪deltaField e n z D w, fieldAround e n D.root (z i).1⟫, ⟪deltaField e n z D w, fieldAround e n D.root (z j).1⟫⟫ * wrap e n (⇑((convolution D.root) D.root)) ((z i).1 - (z j).1) ≤ D.ceiling * ∑ i, ‖⟪deltaField e n z D w, fieldAround e n D.root (z i).1⟫‖ ^ 2 + (D.C₂ * rexp (-2)) ^ 2 * Window.risk e n z D.toWindow
  rw [centredField, norm_sub_sq_real, ← real_inner_self_eq_norm_sq, real_inner_smul_right,
    sum_inner, sum_inner]
  --> ⊢ ∑ i, ⟪⟪deltaField e n z D w, fieldAround e n D.root (z i).1⟫ • fieldAround e n D.root (z i).1, ∑ i, ⟪deltaField e n z D w, fieldAround e n D.root (z i).1⟫ • fieldAround e n D.root (z i).1⟫ - 2 * (D.ceiling / 2 * ∑ i, ⟪⟪deltaField e n z D w, fieldAround e n D.root (z i).1⟫ • fieldAround e n D.root (z i).1, deltaField e n z D w⟫) + ‖(D.ceiling / 2) • deltaField e n z D w‖ ^ 2 ≤ …
  simp only [inner_sum, real_inner_smul_left, real_inner_smul_right, inner_fieldAround, D.even,
    real_inner_comm (D.deltaField ..), norm_smul, mul_pow, norm_eq_abs, sq_abs, ← sq,
    RCLike.inner_apply, conj_trivial, mul_assoc] at test ⊢
  --> test : ∑ x, ∑ x_1, ⟪deltaField e n z D w, fieldAround e n D.root (z x_1).1⟫ * (⟪deltaField e n z D w, fieldAround e n D.root (z x).1⟫ * wrap e n (⇑((convolution D.root) D.root)) ((z x).1 - (z x_1).1)) ≤ D.ceiling * ∑ x, ⟪deltaField e n z D w, fieldAround e n D.root (z x).1⟫ ^ 2 + D.C₂ ^ 2 * (rexp (-2) ^ 2 * Window.risk e n z D.toWindow)
  --> ⊢ ∑ x, ∑ x_1, ⟪deltaField e n z D w, fieldAround e n D.root (z x_1).1⟫ * (⟪deltaField e n z D w, fieldAround e n D.root (z x).1⟫ * wrap e n (⇑((convolution D.root) D.root)) ((z x).1 - (z x_1).1)) - 2 * (D.ceiling / 2 * ∑ x, ⟪deltaField e n z D w, fieldAround e n D.root (z x).1⟫ ^ 2) + … ≤ (D.ceiling / 2) ^ 2 * ‖deltaField e n z D w‖ ^ 2 + D.C₂ ^ 2 * (rexp (-2) ^ 2 * Window.risk e n z D.toWindow)
  linarith

/-- What an electron at `x` adds to the divergence of the test field. -/
theorem Covers.inner_testSlope_le :
    ⟪D.testSlope e n z a x w, fieldAround e n (∂[a] w) x⟫ ≤
      (centredSum e n z fun y =>
          wrap e n (∂[a] w ⋆ D.root) (x - y) * wrap e n (∂[a] w ⋆ D.root) (x - y)) +
        wrap e n (∂[a] w ⋆ D.root) 0 *
          ⟪centredSum e n z (fieldAround e n w) + D.gain • D.deltaField e n z w,
            fieldAround e n (∂[a] D.root) x⟫ +
        D.gain / 2 * (‖fluctuationSlope e n D.root a x (centredSum e n z (fieldAround e n w))‖ ^ 2 +
          3 * ‖fluctuation e n z D.root (fieldAround e n (∂[a] w) x)‖ ^ 2) := by
  have ⟨_, _, _, _, _⟩ := D.weights
  -- The force is odd, so its second derivative vanishes at the origin. That removes one of the two
  -- terms of `Δ'`.
  --> left✝³ : 0 ≤ D.μ;  left✝² : 0 < D.α;  left✝¹ : 0 < D.β;  left✝ : 0 < D.γ
  --> right✝ : 0 ≤ D.C₁ ∧ 0 ≤ D.C₂
  have self (A) : ⟪fluctuationSlope e n D.root a x A, fieldAround e n (∂[a] w) x⟫ =
      wrap e n (∂[a] w ⋆ D.root) 0 * ⟪A, fieldAround e n (∂[a] D.root) x⟫ := by
    rw [real_inner_comm, fluctuationSlope_apply]
    --> ⊢ ⟪fieldAround e n (∂[a] w) x, ⟪A, fieldAround e n D.root x⟫ • fieldAround e n (∂[a] D.root) x + … • fieldAround e n D.root x⟫ = wrap e n (⇑((convolution (∂[a] w)) D.root)) 0 * ⟪A, fieldAround e n (∂[a] D.root) x⟫
    simp only [inner_add_right, real_inner_smul_right, inner_fieldAround, sub_self, D.even]
    --> ⊢ ⟪A, fieldAround e n D.root x⟫ * wrap e n (⇑((convolution (∂[a] w)) (mirror (∂[a] D.root)))) 0 + … * … = wrap e n (⇑((convolution (∂[a] w)) D.root)) 0 * …
    rw [wrap_zero_of_odd (by simp [hw.odd, D.even])]
    --> ⊢ ⟪A, fieldAround e n D.root x⟫ * 0 + … = …
    ring
  -- We bound the product of `Δ' X` and `Δ X'` by their squares.
  have square := mul_nonneg (by unfold gain; positivity : 0 ≤ D.gain)
    (sq_nonneg ‖fluctuationSlope e n D.root a x (centredSum e n z (fieldAround e n w)) -
      fluctuation e n z D.root (fieldAround e n (∂[a] w) x)‖)
  --> square : 0 ≤ D.gain * ‖(fluctuationSlope e n D.root a x) (centredSum e n z (fieldAround e n w)) - (fluctuation e n z D.root) (fieldAround e n (∂[a] w) x)‖ ^ 2
  simp only [testSlope, inner_add_left, real_inner_smul_left, self, fluctuation_symm z _ (_ + _),
    real_inner_self_eq_norm_sq, norm_sub_sq_real] at square ⊢
  --> square : 0 ≤ D.gain * (‖…‖ ^ 2 - 2 * ⟪(fluctuationSlope e n D.root a x) (centredSum e n z (fieldAround e n w)), …⟫ + ‖(fluctuation e n z D.root) (fieldAround e n (∂[a] w) x)‖ ^ 2)
  --> ⊢ (long)
  simp only [inner_fluctuation, inner_fieldAround, D.even]
  linarith

/-- **The divergence of the test field** along one axis. -/
theorem Covers.sum_testSlope_le (hN : N = n ^ 3) :
    ∑ i, ⟪D.testSlope e n z a (z i).1 w, fieldAround e n (∂[a] w) (z i).1⟫ ≤
      centredPairSum e n z (D.contraction a w (wrap e n ·)) + D.γ * ‖D.deltaField e n z w‖ ^ 2 +
        D.contractionPremium a (wrap e n ·) * D.risk e n z := by
  have ⟨_, _, _, γ, C₁, _⟩ := D.weights
  --> left✝² : 0 ≤ D.μ;  left✝¹ : 0 < D.α;  left✝ : 0 < D.β;  γ : 0 < D.γ;  C₁ : 0 ≤ D.C₁
  --> right✝ : 0 ≤ D.C₂
  have gain : 0 ≤ D.gain := by unfold gain; /-> ⊢ 0 ≤ D.α + D.β * (D.ceiling / 2) ^ 2 + 3 * (D.μ / 2) * D.γ -/ positivity
  have size (k x) : ‖fieldAround e n k x‖ ^ 2 = wrap e n (k ⋆ mirror k) 0 := by
    rw [← real_inner_self_eq_norm_sq, inner_fieldAround, sub_self]
  have pos (k) := (sq_nonneg _).trans_eq (size k 0)
  -- The squares are those of three smoothed densities, so Schur's test applies to each.
  --> pos : ∀ (k : Kernel), 0 ≤ wrap e n (⇑((convolution k) (mirror k))) 0
  have first (x) : ‖fluctuationSlope e n D.root a x (centredSum e n z (fieldAround e n w))‖ ^ 2 =
      ‖centredSum e n z fun y => wrap e n (w ⋆ D.root) (y - x)‖ ^ 2 *
          wrap e n (∂[a] D.root ⋆ mirror (∂[a] D.root)) 0 +
        ‖centredSum e n z fun y => wrap e n (∂[a] w ⋆ D.root) (y - x)‖ ^ 2 *
          wrap e n (D.root ⋆ D.root) 0 := by
    have parts : w ⋆ mirror (∂[a] D.root) = (-1 : ℝ) • (∂[a] w ⋆ D.root) :=
      eq_of_symbol fun _ => by simp [D.even]; /-> ⊢ (symbol x✝) w * (Complex.I * ↑(x✝.ofLp a) * (symbol x✝) D.root) = Complex.I * ↑(x✝.ofLp a) * (symbol x✝) w * (symbol x✝) D.root -/ ring
    simp only [fluctuationSlope_apply, norm_add_sq_real, norm_smul, mul_pow,
      size, real_inner_smul_left, real_inner_smul_right, inner_fieldAround, sub_self,
      inner_centredSum_fieldAround, D.even, parts, wrap_smul, ← smul_eq_mul (-1 : ℝ),
      centredSum_smul]
    simp [wrap_zero_of_odd (k := ∂[a] D.root ⋆ D.root) (by simp [D.even])]
  have second (x) : fluctuation e n z D.root (fieldAround e n (∂[a] w) x) =
      centredSum e n z fun y => wrap e n (∂[a] w ⋆ D.root) (y - x) • fieldAround e n D.root y := by
    simp only [fluctuation_apply, inner_fieldAround, D.even,
      wrap_sub_comm (k := ∂[a] w ⋆ D.root) (by simp [hw.odd, D.even]) x]
  have scalar {k} h := D.sum_centredSum_sq_le (e := e) (k := k) (B := fun _ => (1 : ℝ))
    (κ := fun _ => 1) z hN C₁ h (by simp) fun _ _ => rfl
  --> scalar : ∀ {k : Kernel}, (∀ (x : Space), |((convolution k) D.root) x| ≤ D.C₁ * D.far x) → ∑ i, ‖centredSum e n z fun x => wrap e n (⇑((convolution k) D.root)) (x - (z i).1) • 1‖ ^ 2 ≤ (D.ceiling * centredPairSum e n z fun r => 1 * wrap e n (⇑((convolution k) (mirror k))) r) + 1 * D.C₁ ^ 2 * Window.risk e n z D.toWindow / D.ceiling
  have vector := D.sum_centredSum_sq_le (e := e) z hN C₁ (hw.slope a)
    (inner_fieldAround (e := e) (n := n) D.root D.root) fun _ _ => fieldAround_add_period ..
  -- The term that is linear in `Δ X` costs a small multiple of its squared norm.
  --> vector : ∑ i, ‖centredSum e n z fun x => wrap e n (⇑((convolution (∂[a] w)) D.root)) (x - (z i).1) • fieldAround e n D.root x‖ ^ 2 ≤ (D.ceiling * centredPairSum e n z fun r => wrap e n (⇑((convolution D.root) (mirror D.root))) r * wrap e n (⇑((convolution (∂[a] w)) (mirror (∂[a] w)))) r) + wrap e n (⇑((convolution D.root) (mirror D.root))) 0 * D.C₁ ^ 2 * Window.risk e n z D.toWindow / D.ceiling
  have linear := young γ (D.gain * wrap e n (∂[a] w ⋆ D.root) 0) (D.deltaField e n z w)
    (centredSum e n z (fieldAround e n (∂[a] D.root)))
  --> linear : D.gain * wrap e n (⇑((convolution (∂[a] w)) D.root)) 0 * ⟪deltaField e n z D w, centredSum e n z (fieldAround e n (∂[a] D.root))⟫ ≤ D.γ * ‖deltaField e n z D w‖ ^ 2 + (D.gain * wrap e n (⇑((convolution (∂[a] w)) D.root)) 0) ^ 2 / (4 * D.γ) * ‖centredSum e n z (fieldAround e n (∂[a] D.root))‖ ^ 2
  simp only [smul_eq_mul, mul_one, one_mul, D.even] at scalar vector
  --> scalar : ∀ {k : Kernel}, … → ∑ x, ‖centredSum e n z fun x_1 => wrap e n (⇑((convolution k) D.root)) (x_1 - (z x).1)‖ ^ 2 ≤ (D.ceiling * centredPairSum e n z fun r => …) + D.C₁ ^ 2 * Window.risk e n z D.toWindow / D.ceiling
  --> vector : … ≤ (D.ceiling * centredPairSum e n z fun r => wrap e n (⇑((convolution D.root) D.root)) r * …) + wrap e n (⇑((convolution D.root) D.root)) 0 * D.C₁ ^ 2 * Window.risk e n z D.toWindow / D.ceiling
  rw [← real_inner_self_eq_norm_sq (centredSum ..), inner_centredSum_centredSum _ _ _ hN] at linear
  --> linear : … ≤ D.γ * ‖deltaField e n z D w‖ ^ 2 + … * centredPairSum e n z (wrap e n ⇑((convolution (∂[a] D.root)) (mirror (∂[a] D.root))))
  have := pos (∂[a] D.root)
  --> this : 0 ≤ wrap e n (⇑((convolution (∂[a] D.root)) (mirror (∂[a] D.root)))) 0
  have := wrap_nonneg (e := e) (n := n) (D.nonneg · |>.1) 0
  --> this : 0 ≤ wrap e n (⇑((convolution D.root) D.root)) 0
  grw [hw.inner_testSlope_le]
  simp only [first, second, sum_add_distrib, ← mul_sum, ← sum_mul, ← inner_sum,
    ← centredSum_fieldAround z (integral_along _ a)]
  grw [scalar hw.force, scalar (hw.slope a), vector]
  unfold contraction contractionPremium
  simp (disch := fun_prop) only [centredPairSum_add, centredPairSum_const_mul, inner_add_left,
    real_inner_smul_left, inner_centredSum_centredSum _ _ _ hN]
  unfold centredPairSum at linear ⊢
  --> linear : … ≤ D.γ * ‖deltaField e n z D w‖ ^ 2 + … * ∑ i, centredSum e n z fun x => wrap e n (⇑…) ((z i).1 - x)
  --> ⊢ (long)
  linear_combination linear

end Design

end Jellium.Brake

end

end Jellium.Upper.Brake.Test

section Jellium.Upper.Brake.Tame

/-!
# Fields that grow only like a power of the local density

To replace a current by a finite difference, we need bounds on the test field that are uniform in
the torus. No constant will do, since any number of electrons may gather in one place. So we call a
field *tame* if, seen through any kernel, it is at most a power of the number of electrons nearby
(`nearbyCount`). All our fields are tame, and their moments are bounded if that number has an
exponential moment.

The constants in this file only multiply errors that tend to zero, so they never enter the final
bound.

## Main statements

* `State.exists_sum_nearbyCount_le` bounds those powers by an exponential.
* `isRegular_centredSum` and `Design.isRegular_test`: a smoothed density and the test field are
  tame, and so are their derivatives.
-/

open MeasureTheory Filter Finset Real Jellium.Math
open scoped Shortcuts RealInnerProductSpace

noncomputable section

namespace Jellium.Brake

variable {e : Fin 3 → Space}

namespace State

variable (S : State e) (z : Config (S.M + 2)) (x : Space)

/-- Two, plus the number of electrons near `x`. Since it is at least two, a higher power absorbs any
constant. -/
def nearbyCount : ℝ := 2 + ∑ i, wrap e S.n falloff ((z i).1 - x)

@[fun_prop]
theorem continuous_nearbyCount : Continuous fun p : Config _ × Space => S.nearbyCount p.1 p.2 := by
  unfold nearbyCount; /-> ⊢ Continuous fun p => 2 + ∑ i, wrap e S.n falloff ((p.1 i).1 - p.2) -/ fun_prop

theorem two_le_nearbyCount : 2 ≤ S.nearbyCount z x :=
  le_add_of_nonneg_right (sum_nonneg fun _ _ => (wrap_falloff_pos _).le)

theorem sum_le_nearbyCount : ∑ i, wrap e S.n falloff ((z i).1 - x) ≤ S.nearbyCount z x := by
  simp [nearbyCount]

variable {z x} in
/-- The number of electrons nearby changes by a bounded factor, if each moves by at most `r`
relative to the point. -/
theorem nearbyCount_le {z' : Config (S.M + 2)} {x' : Space} {r : ℝ}
    (h : ∀ i, ‖(z' i).1 - x' - ((z i).1 - x)‖ ≤ r) :
    S.nearbyCount z' x' ≤ (1 + r) ^ 4 * S.nearbyCount z x := by
  rw [nearbyCount, nearbyCount, mul_add, mul_sum]
  --> ⊢ 2 + ∑ i, wrap e S.n falloff ((z' i).1 - x') ≤ (1 + r) ^ 4 * 2 + ∑ i, (1 + r) ^ 4 * wrap e S.n falloff ((z i).1 - x)
  gcongr with i
  --> ⊢ 2 ≤ (1 + r) ^ 4 * 2
  · exact le_mul_of_one_le_left zero_le_two
      (one_le_pow₀ (by simpa using (norm_nonneg _).trans (h 0)))
  --> i : Fin (S.M + 2);  a✝ : i ∈ univ
  --> ⊢ wrap e S.n falloff ((z' i).1 - x') ≤ (1 + r) ^ 4 * wrap e S.n falloff ((z i).1 - x)
  · have := wrap_falloff_pos (e := e) (n := S.n) ((z i).1 - x)
    --> this : 0 < wrap e S.n falloff ((z i).1 - x)
    grw [← h i, ← wrap_falloff_add_le, sub_add_cancel]

/-- A kernel falls faster than any power of the number of electrons nearby can grow. So it carries
such a power from `y` to `x`. -/
theorem exists_carry (e : Fin 3 → Space) (k : Kernel) (m : ℕ) :
    ∃ C ≥ 0, ∀ (S : State e) z x y, ‖wrap e S.n k (y - x)‖ * S.nearbyCount z y ^ m ≤
      C * S.nearbyCount z x ^ m * wrap e S.n falloff (y - x) := by
  obtain ⟨C, _, hC⟩ : ∃ C ≥ 0, ∀ r, (1 + ‖r‖) ^ (4 * m + 4) * ‖iteratedFDeriv ℝ 0 k r‖ ≤ C :=
    ⟨_, abs_nonneg _, fun r =>
      (k.one_add_le_sup_seminorm_apply (𝕜 := ℝ) (m := (_, 0)) le_rfl le_rfl r).trans
        (le_abs_self _)⟩
  refine ⟨C, ‹_›, fun S z x y => ?_⟩
  --> S : State e;  z : Config (S.M + 2);  x y : Space
  have ⟨_, _⟩ := And.intro (S.two_le_nearbyCount z x) (S.two_le_nearbyCount z y)
  --> left✝ : 2 ≤ S.nearbyCount z x;  right✝ : 2 ≤ S.nearbyCount z y
  have scale (c : ℝ) : ‖c * S.nearbyCount z y ^ m‖ = ‖c‖ * S.nearbyCount z y ^ m := by
    rw [norm_mul, norm_of_nonneg (r := _ ^ m) (by positivity)]
  refine (scale _).ge.trans ((((falls k).hasSum _).mul_right _).norm_le_of_bounded
    ((falls_falloff.hasSum _).mul_left _) fun v => ?_)
  --> v : Fin 3 → ℤ
  --> ⊢ ‖k (y - x + (latticeVector e ↑S.n) v) * S.nearbyCount z y ^ m‖ ≤ C * S.nearbyCount z x ^ m * falloff (y - x + (latticeVector e ↑S.n) v)
  have slow : S.nearbyCount z y ≤ (1 + ‖y - x + latticeVector e S.n v‖) ^ 4 * S.nearbyCount z x :=
    (S.nearbyCount_le (z' := z) (x' := y + latticeVector e S.n v)
      fun _ => by simp [norm_sub_rev x, add_sub_right_comm]).trans_eq' (by simp [nearbyCount])
  grw [scale, slow, falloff, ← hC (y - x + latticeVector e S.n v), norm_iteratedFDeriv_zero,
    mul_pow, ← pow_mul, pow_add]
  --> ⊢ ‖…‖ * ((1 + ‖y - x + (latticeVector e ↑S.n) v‖) ^ (4 * m) * S.nearbyCount z x ^ m) ≤ (1 + ‖y - x + (latticeVector e ↑S.n) v‖) ^ (4 * m) * (1 + ‖y - x + (latticeVector e ↑S.n) v‖) ^ 4 * ‖k (y - x + (latticeVector e ↑S.n) v)‖ * S.nearbyCount z x ^ m * ((1 + ‖y - x + (latticeVector e ↑S.n) v‖) ^ 4)⁻¹
  exact le_of_eq (by field_simp)

/-- A higher power absorbs any constant. -/
theorem eventually_mul_pow_le (e : Fin 3 → Space) (C : ℝ) (m : ℕ) :
    ∀ᶠ m' in atTop, ∀ (S : State e) z x, C * S.nearbyCount z x ^ m ≤ S.nearbyCount z x ^ m' := by
  obtain ⟨c, hc⟩ := pow_unbounded_of_one_lt C one_lt_two
  --> c : ℕ;  hc : C < 2 ^ c
  filter_upwards [eventually_ge_atTop (c + m)] with m' le S z x
  --> m' : ℕ;  le : c + m ≤ m';  S : State e;  z : Config (S.M + 2);  x : Space
  have two := S.two_le_nearbyCount z x
  --> two : 2 ≤ S.nearbyCount z x
  grw [← pow_le_pow_right₀ (one_le_two.trans two) le, pow_add, hc]
  --> ⊢ 2 ^ c * S.nearbyCount z x ^ m ≤ S.nearbyCount z x ^ c * S.nearbyCount z x ^ m
  gcongr

/-- The powers of the number of neighbours, summed over the electrons, are bounded by the integral
of its exponential. -/
theorem exists_sum_nearbyCount_le (e : Fin 3 → Space) (m : ℕ) :
    ∃ C ≥ 0, ∀ (S : State e) z,
      ∑ i, S.nearbyCount z (z i).1 ^ m ≤ C * ∫ x in region e S.n, exp (S.nearbyCount z x) := by
  obtain ⟨C, _, carry⟩ := exists_carry e (heat 1) m
  --> C : ℝ;  left✝ : C ≥ 0
  --> carry : ∀ (S : State e) (z : Config (S.M + 2)) (x y : Space), ‖wrap e S.n (⇑(heat 1)) (y - x)‖ * S.nearbyCount z y ^ m ≤ C * S.nearbyCount z x ^ m * wrap e S.n falloff (y - x)
  refine ⟨C * (m + 1).factorial, by positivity, fun S z => ?_⟩
  -- Smear each electron over a Gaussian, and carry its power to the new point.
  --> S : State e;  z : Config (S.M + 2)  ⊢ ∑ i, S.nearbyCount z (z i).1 ^ m ≤ C * ↑(m + 1).factorial * …
  trans ∫ x in region e S.n, ∑ i, wrap e S.n (heat 1) ((z i).1 - x) * S.nearbyCount z (z i).1 ^ m
  --> ⊢ ∑ i, S.nearbyCount z (z i).1 ^ m ≤ ∫ (x : Space) in region e S.n, ∑ i, wrap e S.n (⇑(heat 1)) ((z i).1 - x) * S.nearbyCount z (z i).1 ^ m
  · rw [mean_sum (by fun_prop)]
    --> ⊢ ∑ i, S.nearbyCount z (z i).1 ^ m ≤ ∑ i, ∫ (x : Space) in region e S.n, …
    simp [integral_mul_const, integral_heat]
  --> ⊢ ∫ (x : Space) in region e S.n, ∑ i, wrap e S.n (⇑(heat 1)) ((z i).1 - x) * S.nearbyCount z (z i).1 ^ m ≤ …
  rw [← integral_const_mul]
  --> ⊢ … ≤ ∫ (a : Space) in region e S.n, C * ↑(m + 1).factorial * rexp (S.nearbyCount z a)
  refine mean_mono fun x => ?_
  --> x : Space  ⊢ … ≤ C * ↑(m + 1).factorial * rexp (S.nearbyCount z x)
  have pos (x) := zero_le_two.trans (S.two_le_nearbyCount z x)
  --> pos : ∀ (x : Space), 0 ≤ S.nearbyCount z x
  have := pos x
  --> this : 0 ≤ S.nearbyCount z x
  grw [sum_le_sum fun i _ =>
      (mul_le_mul_of_nonneg_right (le_norm_self _) (pow_nonneg (pos _) m)).trans
        (carry S z x (z i).1),
    ← mul_sum, sum_le_nearbyCount, ← pow_div_factorial_le_exp _ this (m + 1)]
  --> ⊢ C * S.nearbyCount z x ^ m * S.nearbyCount z x ≤ C * ↑(m + 1).factorial * (S.nearbyCount z x ^ (m + 1) / ↑(m + 1).factorial)
  exact le_of_eq (by field)

end State

open State

/-! ### Tame fields -/

variable (e) in
/-- A field for each state and configuration, which may also depend on the choice of an electron. -/
abbrev Fields := ∀ S : State e, Config (S.M + 2) → Fin (S.M + 2) → TorusField e S.n

/-- Under any kernel, these fields are at most a power of the number of electrons nearby. -/
def IsTame (A : Fields e) : Prop :=
  ∀ k, ∀ᶠ m in atTop, ∀ S z i x, ‖⟪A S z i, fieldAround e S.n k x⟫‖ ≤ S.nearbyCount z x ^ m

namespace IsTame

variable {A B : Fields e}

theorem of_le (h : ∀ k, ∃ C m, ∀ S z i x,
    ‖⟪A S z i, fieldAround e S.n k x⟫‖ ≤ C * S.nearbyCount z x ^ (m : ℕ)) : IsTame A := fun k =>
  have ⟨C, m, h⟩ := h k
  (eventually_mul_pow_le e C m).mono fun _ le _ _ _ _ => (h ..).trans (le ..)

theorem add (hA : IsTame A) (hB : IsTame B) : IsTame fun S z i => A S z i + B S z i :=
  of_le fun k => ⟨2, ((hA k).and (hB k)).exists.imp fun m h S z i x => by
    --> ⊢ ‖⟪A S z i + B S z i, fieldAround e S.n k x⟫‖ ≤ 2 * S.nearbyCount z x ^ m
    grw [inner_add_left, norm_add_le, h.1, h.2, two_mul]⟩

theorem smul (hA : IsTame A) (c : ℝ) : IsTame fun S z i => c • A S z i :=
  of_le fun k =>
    ⟨‖c‖, (hA k).exists.imp fun m h S z i x => by grw [real_inner_smul_left, norm_mul, h]⟩

/-- Let an amplitude `f` be at most a power of the number of neighbours. A kernel with this
amplitude is tame, whether we place it at one electron or integrate it against `δρ`. -/
theorem of_amplitude {f : ∀ S : State e, Config (S.M + 2) → Fin (S.M + 2) → Space → ℝ} {m : ℕ}
    (h : ∀ S z i y, ‖f S z i y‖ ≤ S.nearbyCount z y ^ m) (hf : ∀ S z i, Continuous (f S z i))
    (g : Kernel) :
    IsTame (fun S z i => f S z i (z i).1 • fieldAround e S.n g (z i).1) ∧
    IsTame fun S z i => centredSum e S.n z fun y => f S z i y • fieldAround e S.n g y := by
  choose C pos carry using fun k => exists_carry e (g ⋆ mirror k) m
  --> C : Kernel → ℝ;  pos : ∀ (k : Kernel), C k ≥ 0
  --> carry : ∀ (k : Kernel) (S : State e) (z : Config (S.M + 2)) (x y : Space), ‖wrap e S.n (⇑((convolution g) (mirror k))) (y - x)‖ * S.nearbyCount z y ^ m ≤ C k * S.nearbyCount z x ^ m * wrap e S.n falloff (y - x)
  have le (k S z i x y) : ‖⟪f S z i y • fieldAround e S.n g y, fieldAround e S.n k x⟫‖ ≤ _ :=
    (carry k S z x y).trans'
      (by grw [real_inner_smul_left, inner_fieldAround, mul_comm, norm_mul, h])
  --> le : ∀ (k : Kernel) (S : State e) (z : Config (S.M + 2)) (i : Fin (S.M + 2)) (x y : Space), ‖⟪f S z i y • fieldAround e S.n g y, fieldAround e S.n k x⟫‖ ≤ C k * S.nearbyCount z x ^ m * wrap e S.n falloff (y - x)
  have sum (k S z i x) :
      ∑ j, ‖⟪f S z i (z j).1 • fieldAround e S.n g (z j).1, fieldAround e S.n k x⟫‖ ≤
        C k * S.nearbyCount z x ^ (m + 1) := by
    have ⟨_, _⟩ := And.intro (pos k) (S.two_le_nearbyCount z x)
    --> left✝ : C k ≥ 0;  right✝ : 2 ≤ S.nearbyCount z x
    grw [le, ← mul_sum, sum_le_nearbyCount, pow_succ, mul_assoc]
  refine ⟨of_le fun k => ⟨_, _, fun S z i x => (sum k S z i x).trans' ?_⟩,
    of_le fun k => ⟨C k + ‖(cellVolume e)⁻¹‖ * C k * ‖∫ x, falloff x‖, m + 1, fun S z i x => ?_⟩⟩
  --> k : Kernel;  S : State e;  z : Config (S.M + 2);  i : Fin (S.M + 2);  x : Space
  --> ⊢ ‖⟪…, fieldAround e S.n k x⟫‖ ≤ ∑ j, ‖⟪f S z i (z j).1 • fieldAround e S.n g (z j).1, fieldAround e S.n k x⟫‖
  · exact (single_le_sum (fun _ _ => norm_nonneg _) (mem_univ i)).trans_eq' rfl
  --> k : Kernel;  S : State e;  z : Config (S.M + 2);  i : Fin (S.M + 2);  x : Space
  --> ⊢ ‖⟪…, fieldAround e S.n k x⟫‖ ≤ (C k + ‖(cellVolume e)⁻¹‖ * C k * ‖∫ (x : Space), falloff x‖) * S.nearbyCount z x ^ (m + 1)
  have ⟨_, two⟩ := And.intro (pos k) (S.two_le_nearbyCount z x)
  --> left✝ : C k ≥ 0;  two : 2 ≤ S.nearbyCount z x
  grw [centredSum_inner _ _ (by fun_prop), centredSum, norm_sub_le, norm_sum_le, sum, norm_smul,
    norm_integral_le_of_norm_le hasMean (.of_forall (le k S z i x)), integral_const_mul,
    integral_sub_right (periodic_wrap _), falls_falloff.integral_wrap]
  --> ⊢ C k * S.nearbyCount z x ^ (m + 1) + ‖(cellVolume e)⁻¹‖ * (C k * S.nearbyCount z x ^ m * ∫ (x : Space), falloff x) ≤ …
  nth_grw 1 [le_norm_self (∫ x, falloff x), pow_le_pow_right₀ (one_le_two.trans two) m.le_succ]
  --> ⊢ C k * S.nearbyCount z x ^ (m + 1) + ‖(cellVolume e)⁻¹‖ * (C k * S.nearbyCount z x ^ m.succ * ‖∫ (x : Space), falloff x‖) ≤ …
  exact le_of_eq (by rw [Nat.succ_eq_add_one]; /-> ⊢ C k * S.nearbyCount z x ^ (m + 1) + ‖(cellVolume e)⁻¹‖ * (C k * S.nearbyCount z x ^ (m + 1) * ‖∫ (x : Space), falloff x‖) = … -/ ring)

/-- A kernel about one electron is tame, and so is a smoothed density. -/
theorem kernel (g : Kernel) :
    IsTame (fun S z i => fieldAround e S.n g (z i).1) ∧
    IsTame fun S z _ => centredSum e S.n z (fieldAround e S.n g) := by
  simpa using of_amplitude (e := e) (f := fun _ _ _ _ => 1) (m := 0) (by simp) (by fun_prop) g

variable (hA : IsTame A) (g : Kernel)
include hA

theorem fluctuation : IsTame fun S z i => fluctuation e S.n z g (A S z i) := by
  simp only [fluctuation_apply]
  --> ⊢ IsTame fun S z i => centredSum e S.n z fun x => ⟪A S z i, fieldAround e S.n g x⟫ • fieldAround e S.n g x
  exact (of_amplitude (hA g).exists.choose_spec (by fun_prop) g).2

theorem fluctuationSlope (a : Fin 3) :
    IsTame fun S z i => fluctuationSlope e S.n g a (z i).1 (A S z i) := by
  have term (k l) := (of_amplitude (hA k).exists.choose_spec (by fun_prop) l).1
  --> term : ∀ (k l : Kernel), IsTame fun S z i => ⟪A S z i, fieldAround e S.n k (z i).1⟫ • fieldAround e S.n l (z i).1
  simpa only [fluctuationSlope_apply] using (term _ _).add (term _ _)

/-- Small displacements of one electron, and of the point, only raise the power. -/
theorem nearby :
    ∀ᶠ m in atTop, ∀ S z i (r s t : Space), ‖r‖ ≤ 1 → ‖s‖ ≤ 1 → ‖t‖ ≤ 1 →
      ‖⟪A S (displace z i r) i, fieldAround e S.n g ((z i).1 + s)⟫‖ ≤
        S.nearbyCount (displace z i t) ((z i).1 + t) ^ m := by
  obtain ⟨m, h⟩ := (hA g).exists
  --> m : ℕ
  --> h : ∀ (S : State e) (z : Config (S.M + 2)) (i : Fin (S.M + 2)) (x : Space), ‖⟪A S z i, fieldAround e S.n g x⟫‖ ≤ S.nearbyCount z x ^ m
  filter_upwards [eventually_mul_pow_le e (((1 + (1 + 1)) ^ 4) ^ m) m]
    with m' le S z i r s t hr hs ht
  --> m' : ℕ
  --> le : ∀ (S : State e) (z : Config (S.M + 2)) (x : Space), ((1 + (1 + 1)) ^ 4) ^ m * S.nearbyCount z x ^ m ≤ S.nearbyCount z x ^ m'
  --> S : State e;  z : Config (S.M + 2);  i : Fin (S.M + 2);  r s t : Space;  hr : ‖r‖ ≤ 1;  hs : ‖s‖ ≤ 1
  --> ht : ‖t‖ ≤ 1
  --> ⊢ ‖⟪A S (displace z i r) i, fieldAround e S.n g ((z i).1 + s)⟫‖ ≤ S.nearbyCount (displace z i t) ((z i).1 + t) ^ m'
  grw [h, ← le, ← mul_pow]
  --> ⊢ S.nearbyCount (displace z i r) ((z i).1 + s) ^ m ≤ ((1 + (1 + 1)) ^ 4 * …) ^ m
  refine pow_le_pow_left₀ (zero_le_two.trans (two_le_nearbyCount ..))
    (S.nearbyCount_le fun j => ?_) m
  --> j : Fin (S.M + 2)
  --> ⊢ ‖(displace z i r j).1 - ((z i).1 + s) - ((displace z i t j).1 - ((z i).1 + t))‖ ≤ 1 + 1
  obtain rfl | h := eq_or_ne j i
  --> ⊢ ‖(displace z j r j).1 - ((z j).1 + s) - ((displace z j t j).1 - ((z j).1 + t))‖ ≤ 1 + 1
  · simpa using norm_sub_le_of_le hr hs
  --> h : j ≠ i
  · simpa [h] using norm_sub_le_of_le ht hs

end IsTame

/-- A tame periodic field `φ`, whose derivatives `φ'` by each electron and axis are tame too. We may
integrate by parts against such a field. -/
structure IsRegular (φ : ∀ S : State e, Config (S.M + 2) → TorusField e S.n)
    (φ' : Fin 3 → Fields e) : Prop where
  tame : IsTame fun S z _ => φ S z
  tame' : ∀ a, IsTame (φ' a)
  continuous : ∀ S, Continuous (φ S)
  continuous' : ∀ a S i, Continuous (φ' a S · i)
  hasPartial : ∀ a S i, HasPartial i a (φ S) (φ' a S · i)
  periodic : ∀ S z i m, φ S (displace z i (latticeVector e S.n m)) = φ S z

theorem isRegular_centredSum (k : Kernel) :
    IsRegular (fun S z => centredSum e S.n z (fieldAround e S.n k))
      fun a S z i => fieldAround e S.n (∂[a] k) (z i).1 :=
  ⟨(IsTame.kernel k).2, fun _ => (IsTame.kernel _).1, by fun_prop, by fun_prop,
    fun a _ i => hasPartial_centredSum i (hasDerivAt_fieldAround k · a),
    fun _ => centredSum_period fun _ _ => fieldAround_add_period ..⟩

/-- We may integrate by parts against the test field. -/
theorem Design.isRegular_test (D : Design) (w : Kernel) :
    IsRegular (fun S z => D.test e S.n z w) fun a S z i => D.testSlope e S.n z a (z i).1 w :=
  have X := isRegular_centredSum (e := e) w
  have Y := X.tame.fluctuation D.root
  have Y' (a) := (X.tame.fluctuationSlope D.root a).add ((X.tame' a).fluctuation D.root)
  ⟨Y.add ((Y.fluctuation _).smul _),
    fun a => (Y' a).add (((Y.fluctuationSlope _ a).add ((Y' a).fluctuation _)).smul _),
    by fun_prop, by fun_prop, fun a _ => D.hasPartial_test a w, fun S z i m => by
      --> ⊢ test e S.n (displace z i ((latticeVector e ↑S.n) m)) D w = test e S.n z D w
      simp only [test, deltaField, fluctuation, X.periodic]
      rw [centredSum_period fun _ _ => by simp]⟩

end Jellium.Brake

end

end Jellium.Upper.Brake.Tame

section Jellium.Upper.Brake.Currents

/-!
# The current as a finite difference

We apply a smoothed current to the state, with a difference of the step `h` in place of the
derivative. Tested against a tame field with tame derivatives, this errs by at most a multiple of
`√h` per electron, whatever the torus. That needs only a bounded kinetic energy, and an exponential
moment of the local density (`HasMoments`).

## Main statements

* `IsRegular.tendsto_testedCurrent`: the difference tends to the true current.
* `IsRegular.tendsto_stein`: since `Re (Ψ* ∇Ψ) = ∇|Ψ|² / 2`, we can move the derivative onto any
  real test field.

Both are limits along the filter `doubleLimit`, on the pairs of a step and the index of a state.
-/

open MeasureTheory Filter Topology Finset Real Jellium.Math
open Complex (I)
open scoped Shortcuts RealInnerProductSpace

noncomputable section

namespace Jellium.Brake

variable {e : Fin 3 → Space}

/-- First the torus becomes infinite, and then the step tends to zero. -/
def doubleLimit : Filter (ℝ × ℕ) := (𝓝[>] 0).curry atTop

theorem tendsto_step : Tendsto Prod.fst doubleLimit (𝓝[>] 0) := tendsto_fst.mono_left curry_le_prod
theorem tendsto_torus : Tendsto Prod.snd doubleLimit atTop := tendsto_snd.mono_left curry_le_prod

/-- An iterated limit, first in the torus and then in the step, is a limit along `doubleLimit`. -/
theorem tendsto_doubleLimit {f : ℝ → ℕ → ℝ} {g : ℝ → ℝ} {c : ℝ}
    (inner : ∀ h, Tendsto (f h) atTop (𝓝 (g h))) (outer : Tendsto g (𝓝[>] 0) (𝓝 c)) :
    Tendsto (fun p => f p.1 p.2) doubleLimit (𝓝 c) :=
  fun _ hs => (outer.eventually (eventually_mem_nhds_iff.2 hs)).mono fun h hs => inner h hs

namespace State

variable (S : State e) (φ : Config (S.M + 2) → TorusField e S.n) (c : ℂ) (k : Kernel) (a : Fin 3)
  (h : ℝ) (i : Fin (S.M + 2))

/-- The state times `c`, with each electron in turn displaced by `s`. That electron leaves the
kernel `k` halfway between its two places. For `s = 0` this is a smoothed density, applied to the
state. -/
def hop (z : Config (S.M + 2)) (s : Space) : ComplexField e S.n :=
  ∑ i, complexSMul (fieldAround e S.n k ((z i).1 + (2⁻¹ : ℝ) • s)) (c * S.Ψ (displace z i s))

@[fun_prop]
theorem continuous_hop (s : Space) : Continuous (S.hop c k · s) := by unfold hop; /-> ⊢ Continuous fun x => ∑ i, complexSMul (fieldAround e S.n k ((x i).1 + 2⁻¹ • s)) (c * S.Ψ (displace x i s)) -/ fun_prop

/-- The current along the axis `a`, times `√-1`, smoothed by `k` and applied to the state. We use a
difference with the step `h`. -/
def current (z : Config (S.M + 2)) : ComplexField e S.n := centralDiff h a (S.hop 1 k z)

@[fun_prop]
theorem continuous_current : Continuous (S.current k a h) :=
  ((S.continuous_hop ..).fun_sub (S.continuous_hop ..)).fun_const_smul _

/-- The real inner product of `current` with the field `φ` times `c Ψ`, per electron. For `c = I` it
is the mean of the field times the physical current. -/
def testedCurrent : ℝ :=
  (∫ z, ⟪complexSMul (φ z) (c * S.Ψ z), S.current k a h z⟫ ∂S.all) / (S.M + 2)

/-- What electron `i` adds to `testedCurrent`, for a single displacement `s`, and with the function
`X` in place of the displaced state. -/
def singlePart (X : Config (S.M + 2) → ℂ) (s : Space) : ℝ :=
  ∫ z, ⟪φ z, fieldAround e S.n k ((z i).1 + (2⁻¹ : ℝ) • s)⟫ * ⟪c * S.Ψ z, X (displace z i s)⟫ ∂S.all

/-- The derivative of `singlePart` by the displacement, if `X` is the state itself. At `s = 0` it
has the true current. -/
def singleSlope (s : Space) : ℝ :=
  S.singlePart φ c k i (partialDeriv S.Ψ i a) s + 2⁻¹ * S.singlePart φ c (∂[a] k) i S.Ψ s

variable {φ} (hφ : Continuous φ)
include hφ

theorem testedCurrent_eq :
    S.testedCurrent φ c k a h = (∑ i, centralDiff h a (S.singlePart φ c k i S.Ψ)) / (S.M + 2) := by
  simp (disch := fun_prop) only [testedCurrent, current, centralDiff, hop, singlePart,
    real_inner_smul_right, inner_sub_right, inner_sum, inner_complexSMul, one_mul,
    integral_const_mul, mean_sub, mean_sum, smul_eq_mul, ← mul_sum, sum_sub_distrib]

theorem hasDerivAt_singlePart (t : ℝ) :
    HasDerivAt (fun t : ℝ => S.singlePart φ c k i S.Ψ (t • axis a))
      (S.singleSlope φ c k a i (t • axis a)) t := by
  refine (hasDerivAt_mean (fun t z => ((hasDerivAt_const t (φ z)).inner ℝ
    (hasDerivAt_halfway (hasDerivAt_fieldAround k (z i).1 a) 2⁻¹ t)).fun_mul
    ((hasDerivAt_const t (c * S.Ψ z)).inner ℝ (S.hasPartial i a t z))) t).congr_deriv ?_
  --> ⊢ ∫ (x : Config (S.M + 2)), (⟪φ x, 2⁻¹ • fieldAround e S.n (∂[a] k) ((x i).1 + 2⁻¹ • t • axis a)⟫ + ⟪0, fieldAround e S.n k ((x i).1 + 2⁻¹ • t • axis a)⟫) * ⟪c * S.Ψ x, S.Ψ (displace x i (t • axis a))⟫ + ⟪φ x, fieldAround e S.n k ((x i).1 + 2⁻¹ • t • axis a)⟫ * (⟪c * S.Ψ x, partialDeriv S.Ψ i a (displace x i (t • axis a))⟫ + ⟪0, S.Ψ (displace x i (t • axis a))⟫) ∂S.all = S.singleSlope φ c k a i (t • axis a)
  simp (disch := fun_prop) only [inner_zero_left, add_zero, real_inner_smul_right, mul_assoc,
    mean_add, integral_const_mul]
  --> ⊢ 2⁻¹ * ∫ (a_1 : Config (S.M + 2)), ⟪φ a_1, fieldAround e S.n (∂[a] k) ((a_1 i).1 + 2⁻¹ • t • axis a)⟫ * ⟪c * S.Ψ a_1, S.Ψ (displace a_1 i (t • axis a))⟫ ∂S.all + ∫ (x : Config (S.M + 2)), … * … ∂S.all = …
  exact add_comm ..

end State

/-! ### The step tends to zero -/

/-- The kinetic energies are bounded, and so is an exponential moment of the local density. -/
structure HasMoments (S : ℕ → State e) : Prop where
  kinetic : ∃ C, ∀ᶠ j in atTop, (S j).kinetic ≤ C
  count : ∃ C, ∀ᶠ j in atTop, ∀ x,
    ∫ z, exp ((S j).nearbyCount z x) * ‖(S j).Ψ z‖ ^ 2 ∂(S j).all ≤ C

/-- If `f` is at most an integral over the torus, then a bound on the expectation at each point
gives one per electron. -/
theorem State.mean_le (S : State e) {f : Config (S.M + 2) → ℝ} {g : Config (S.M + 2) → Space → ℝ}
    {c C : ℝ} (hc : 0 ≤ c) (le : ∀ z, f z ≤ c * ∫ x in region e S.n, g z x)
    (h : ∀ x, ∫ z, g z x * ‖S.Ψ z‖ ^ 2 ∂S.all ≤ C) (hf : Continuous f := by fun_prop)
    (hg : Continuous fun p : Config _ × Space => g p.1 p.2 := by fun_prop) :
    S.mean f ≤ c * cellVolume e * C := by
  grw [mean, mean_mono fun z => mul_le_mul_of_nonneg_right (le z) (sq_nonneg ‖S.Ψ z‖)]
  --> ⊢ (∫ (x : Config (S.M + 2)), (c * ∫ (x_1 : Space) in region e S.n, g x x_1) * ‖S.Ψ x‖ ^ 2 ∂S.all) / (↑S.M + 2) ≤ c * cellVolume e * C
  simp only [mul_assoc, integral_const_mul, ← integral_mul_const]
  --> ⊢ (c * ∫ (a : Config (S.M + 2)), ∫ (a_1 : Space) in region e S.n, g a a_1 * ‖S.Ψ a‖ ^ 2 ∂S.all) / (↑S.M + 2) ≤ c * (cellVolume e * C)
  grw [mean_comm, mean_mono h]
  --> ⊢ (c * ∫ (x : Space) in region e S.n, C ∂volume) / (↑S.M + 2) ≤ c * (cellVolume e * C)
  simp [volume_real_region _ S.torus.volume_pos,
    show (S.n ^ 3 : ℝ) = S.M + 2 from mod_cast S.card.symm, field]

namespace IsRegular

variable {φ : ∀ S : State e, Config (S.M + 2) → TorusField e S.n} {φ' : Fin 3 → Fields e}
  (H : IsRegular φ φ') {c : ℂ} (k : Kernel) (a : Fin 3)

/-- Young's inequality, for a small change of a factor `F` and of the wave function `u`. The factor
is at most `B`, and `η²` is the size of the displacement. -/
private theorem norm_sub_le_young {F F' B η : ℝ} (hc : ‖c‖ = 1) (u u' x : ℂ) (hη : η ∈ Set.Ioc 0 1)
    (one : 1 ≤ B) (size : ‖F'‖ ≤ B) (step : ‖F' - F‖ ≤ 3 / 2 * B * η ^ 2) :
    ‖F * ⟪c * u, x⟫ - F' * ⟪c * u', x⟫‖ ≤
      η * (2 * ‖x‖ ^ 2 + ‖u' - u‖ ^ 2 / η ^ 4 + B ^ 4 * ‖u‖ ^ 2 + B ^ 4 * ‖u'‖ ^ 2) := by
  obtain ⟨pos, le⟩ := hη
  --> pos : 0 < η;  le : η ≤ 1
  obtain ⟨d, _, hd⟩ : ∃ d ≥ 0, ‖u' - u‖ = η ^ 2 * d := ⟨‖u' - u‖ / η ^ 2, by positivity, by field⟩
  have triangle : B ^ 2 * d * (η ^ 2 * d) ≤ B ^ 2 * d * (‖u'‖ + ‖u‖) := by grw [← hd, norm_sub_le]
  have crude : η * (B * ‖u‖ * ‖x‖) ≤ B * (B * ‖u‖ * ‖x‖) := by grw [le.trans one]
  rw [norm_sub_rev,
    show F' * ⟪c * u', x⟫ - F * ⟪c * u, x⟫ = (F' - F) * ⟪c * u, x⟫ + F' * ⟪c * (u' - u), x⟫ by
      rw [mul_sub, inner_sub_left]; /-> ⊢ F' * ⟪c * u', x⟫ - F * ⟪c * u, x⟫ = (F' - F) * ⟪c * u, x⟫ + F' * (⟪c * u', x⟫ - ⟪c * u, x⟫) -/ ring]
  --> ⊢ ‖(F' - F) * ⟪c * u, x⟫ + F' * ⟪c * (u' - u), x⟫‖ ≤ …
  grw [norm_add_le, norm_mul, norm_mul, norm_inner_le_norm, norm_inner_le_norm, size, step,
    norm_mul, norm_mul, hc, hd]
  --> ⊢ 3 / 2 * B * η ^ 2 * (1 * ‖u‖ * ‖x‖) + B * (1 * (η ^ 2 * d) * ‖x‖) ≤ η * (2 * ‖x‖ ^ 2 + (η ^ 2 * d) ^ 2 / η ^ 4 + B ^ 4 * ‖u‖ ^ 2 + B ^ 4 * ‖u'‖ ^ 2)
  field_simp
  --> ⊢ B * η * ‖x‖ * (3 * ‖u‖ + 2 * d) ≤ 2 * (2 * ‖x‖ ^ 2 + d ^ 2 + B ^ 4 * ‖u‖ ^ 2 + B ^ 4 * ‖u'‖ ^ 2)
  linarith [sq_nonneg (3 / 2 * ‖x‖ - B ^ 2 * ‖u‖), sq_nonneg (‖x‖ - B * η * d), sq_nonneg ‖x‖,
    sq_nonneg (d - B ^ 2 * ‖u‖), sq_nonneg (d - B ^ 2 * ‖u'‖), sq_nonneg d, sq_nonneg (B ^ 2 * ‖u‖),
    sq_nonneg (B ^ 2 * ‖u'‖)]

include H

/-- A displacement of the size `η²` changes `singlePart` by at most a multiple of `η`. We know only
the norm of `X`, so we move the displacement to the other factors. -/
theorem singlePart_sub_le (hc : ‖c‖ = 1) :
    ∀ᶠ m : ℕ in atTop, ∀ (S : State e) i X,
      Continuous X → (∀ z v, X (displace z i (latticeVector e S.n v)) = X z) →
      ∀ η ∈ Set.Ioc (0 : ℝ) 1, ∀ t : ℝ, ‖t‖ ≤ η ^ 2 →
        ‖S.singlePart (φ S) c k i X (t • axis a) - S.singlePart (φ S) c k i X 0‖ ≤
          η * (2 * ∫ z, ‖X z‖ ^ 2 ∂S.all + 2 * S.kinetic +
            2 * ∫ z, (S.nearbyCount z (z i).1 ^ m) ^ 4 * ‖S.Ψ z‖ ^ 2 ∂S.all) := by
  filter_upwards [H.tame.nearby k, H.tame.nearby (∂[a] k), (H.tame' a).nearby k]
    with m size first second S i X hX period η hη t ht
  --> m : ℕ
  --> size : ∀ (S : State e) (z : Config (S.M + 2)) (i : Fin (S.M + 2)) (r s t : Space), ‖r‖ ≤ 1 → ‖s‖ ≤ 1 → ‖t‖ ≤ 1 → ‖⟪φ S (displace z i r), fieldAround e S.n k ((z i).1 + s)⟫‖ ≤ S.nearbyCount (displace z i t) ((z i).1 + t) ^ m
  --> first : ∀ (S : State e) (z : Config (S.M + 2)) (i : Fin (S.M + 2)) (r s t : Space), ‖r‖ ≤ 1 → ‖s‖ ≤ 1 → ‖t‖ ≤ 1 → ‖⟪φ S (displace z i r), fieldAround e S.n (∂[a] k) ((z i).1 + s)⟫‖ ≤ S.nearbyCount (displace z i t) ((z i).1 + t) ^ m
  --> second : ∀ (S : State e) (z : Config (S.M + 2)) (i : Fin (S.M + 2)) (r s t : Space), ‖r‖ ≤ 1 → ‖s‖ ≤ 1 → ‖t‖ ≤ 1 → ‖⟪φ' a S (displace z i r) i, fieldAround e S.n k ((z i).1 + s)⟫‖ ≤ S.nearbyCount (displace z i t) ((z i).1 + t) ^ m
  --> S : State e;  i : Fin (S.M + 2);  X : Config (S.M + 2) → ℂ;  hX : Continuous X
  --> period : ∀ (z : Config (S.M + 2)) (v : Fin 3 → ℤ), X (displace z i ((latticeVector e ↑S.n) v)) = X z
  --> η : ℝ;  hη : η ∈ Set.Ioc 0 1;  t : ℝ;  ht : ‖t‖ ≤ η ^ 2
  have ⟨_, _⟩ := And.intro (H.continuous S) hη.1
  --> left✝ : Continuous (φ S);  right✝ : 0 < η
  have short {t : ℝ} (h : ‖t‖ ≤ η ^ 2) : ‖t • axis a‖ ≤ 1 := by
    simpa [norm_smul] using h.trans (pow_le_one₀ hη.1.le hη.2)
  set B := fun z => S.nearbyCount z (z i).1 ^ m
  have one (z) : 1 ≤ B z := one_le_pow₀ (one_le_two.trans (S.two_le_nearbyCount ..))
  rw [State.singlePart, State.singlePart]
  --> ⊢ ‖∫ (z : Config (S.M + 2)), ⟪φ S z, fieldAround e S.n k ((z i).1 + 2⁻¹ • t • axis a)⟫ * ⟪c * S.Ψ z, X (displace z i (t • axis a))⟫ ∂S.all - ∫ (z : Config (S.M + 2)), ⟪φ S z, fieldAround e S.n k ((z i).1 + 2⁻¹ • 0)⟫ * ⟪c * S.Ψ z, X (displace z i 0)⟫ ∂S.all‖ ≤ …
  nth_rw 2 [← integral_displace i (t • axis a) (by simp [H.periodic, period])]
  --> ⊢ ‖… - ∫ (z : Fin (S.M + 2) → Electron), ⟪φ S (displace z i (t • axis a)), fieldAround e S.n k ((displace z i (t • axis a) i).1 + 2⁻¹ • 0)⟫ * ⟪c * S.Ψ (displace z i (t • axis a)), X (displace (displace z i (t • axis a)) i 0)⟫ ∂configMeasure (region e S.n)‖ ≤ …
  rw [← integral_sub hasMean hasMean]
  --> ⊢ ‖∫ (a_1 : Config (S.M + 2)), ⟪φ S a_1, fieldAround e S.n k ((a_1 i).1 + 2⁻¹ • t • axis a)⟫ * ⟪c * S.Ψ a_1, X (displace a_1 i (t • axis a))⟫ - ⟪φ S (displace a_1 i (t • axis a)), fieldAround e S.n k ((displace a_1 i (t • axis a) i).1 + 2⁻¹ • 0)⟫ * ⟪c * S.Ψ (displace a_1 i (t • axis a)), X (displace (displace a_1 i (t • axis a)) i 0)⟫ ∂S.all‖ ≤ …
  refine (norm_integral_le_of_norm_le
    (g := fun z => η * (2 * ‖X (displace z i (t • axis a))‖ ^ 2 +
      ‖S.Ψ (displace z i (t • axis a)) - S.Ψ z‖ ^ 2 / η ^ 4 + B z ^ 4 * ‖S.Ψ z‖ ^ 2 +
      B (displace z i (t • axis a)) ^ 4 * ‖S.Ψ (displace z i (t • axis a))‖ ^ 2))
    hasMean (.of_forall fun z => ?_)).trans ?_
  --> z : Config (S.M + 2)  ⊢ (long)
  · -- We bound the field at whichever of the two configurations is less crowded.
    obtain ⟨s, hs, here, there⟩ : ∃ s,
        ‖s‖ ≤ 1 ∧ B (displace z i s) ≤ B z ∧ B (displace z i s) ≤ B (displace z i (t • axis a)) :=
      (le_total (B z) _).elim (fun h => ⟨0, by simpa using h⟩) fun h => ⟨_, short ht, h, le_rfl⟩
    have := one (displace z i s)
    --> this : 1 ≤ B (displace z i s)  ⊢ (long)
    grw [← here, ← there, displace_zero]
    refine norm_sub_le_young hc _ _ _ hη this
      (by simpa [B] using size S z i _ _ s (short ht) (short ht) hs) ?_
    -- Between them, the mean value theorem applies to the field.
    --> ⊢ ‖⟪φ S (displace z i (t • axis a)), fieldAround e S.n k ((displace z i (t • axis a) i).1 + 2⁻¹ • 0)⟫ - ⟪φ S z, fieldAround e S.n k ((z i).1 + 2⁻¹ • t • axis a)⟫‖ ≤ 3 / 2 * B (displace z i s) * η ^ 2
    have step := (convex_closedBall 0 (η ^ 2)).norm_image_sub_le_of_norm_hasDerivWithin_le
      (C := 3 / 2 * B (displace z i s))
      (fun r _ => ((H.hasPartial a S i r z).inner ℝ (hasDerivAt_halfway
        (hasDerivAt_fieldAround k ((z i).1 + (2⁻¹ : ℝ) • t • axis a) a) 2⁻¹ r)).hasDerivWithinAt)
      (fun r hr => ?_) (Metric.mem_closedBall_self (sq_nonneg η)) (mem_closedBall_zero_iff.2 ht)
    --> step : ‖⟪φ S (displace z i (t • axis a)), fieldAround e S.n k ((z i).1 + 2⁻¹ • t • axis a + 2⁻¹ • t • axis a)⟫ - ⟪φ S (displace z i (0 • axis a)), fieldAround e S.n k ((z i).1 + 2⁻¹ • t • axis a + 2⁻¹ • 0 • axis a)⟫‖ ≤ 3 / 2 * B (displace z i s) * ‖t - 0‖
    · grw [← ht]
      --> ⊢ … ≤ 3 / 2 * B (displace z i s) * ‖t‖
      simpa [add_assoc, ← add_smul, ← two_mul] using step
    --> r : ℝ;  hr : r ∈ Metric.closedBall 0 (η ^ 2)
    --> ⊢ ‖⟪φ S (displace z i (r • axis a)), 2⁻¹ • fieldAround e S.n (∂[a] k) ((z i).1 + 2⁻¹ • t • axis a + 2⁻¹ • r • axis a)⟫ + ⟪(fun x => φ' a S x i) (displace z i (r • axis a)), fieldAround e S.n k ((z i).1 + 2⁻¹ • t • axis a + 2⁻¹ • r • axis a)⟫‖ ≤ 3 / 2 * B (displace z i s)
    · replace hr := short (mem_closedBall_zero_iff.1 hr)
      --> hr : ‖r • axis a‖ ≤ 1
      have middle : ‖(2⁻¹ : ℝ) • t • axis a + (2⁻¹ : ℝ) • r • axis a‖ ≤ 1 := by
        grw [← smul_add, norm_smul, norm_add_le, hr, short ht]
        --> ⊢ ‖2⁻¹‖ * (1 + 1) ≤ 1
        norm_num
      grw [norm_add_le, real_inner_smul_right, norm_mul, add_assoc, first S z i _ _ s hr middle hs,
        second S z i _ _ s hr middle hs]
      --> ⊢ ‖2⁻¹‖ * S.nearbyCount (displace z i s) ((z i).1 + s) ^ m + S.nearbyCount (displace z i s) ((z i).1 + s) ^ m ≤ 3 / 2 * B (displace z i s)
      simp [B]
      --> ⊢ 2⁻¹ * … + … ≤ 3 / 2 * S.nearbyCount (displace z i s) ((z i).1 + s) ^ m
      linarith
  --> ⊢ ∫ (x : Config (S.M + 2)), η * (2 * ‖X (displace x i (t • axis a))‖ ^ 2 + ‖S.Ψ (displace x i (t • axis a)) - S.Ψ x‖ ^ 2 / η ^ 4 + B x ^ 4 * ‖S.Ψ x‖ ^ 2 + B (displace x i (t • axis a)) ^ 4 * ‖S.Ψ (displace x i (t • axis a))‖ ^ 2) ∂S.all ≤ …
  · -- The kinetic energy bounds the change of the state, and the means ignore a displacement.
    have change := S.shiftDistSq_le i a t 0
    --> change : S.shiftDistSq i (t • axis a) (0 • axis a) ≤ (t - 0) ^ 2 * S.momentum i a
    have : 0 ≤ S.momentum i a := integral_nonneg fun _ => sq_nonneg _
    simp only [State.shiftDistSq, zero_smul, displace_zero, sub_zero, ← sq_abs t,
      ← norm_eq_abs] at change
    --> change : ∫ (z : Config (S.M + 2)), ‖S.Ψ (displace z i (t • axis a)) - S.Ψ z‖ ^ 2 ∂S.all ≤ ‖t‖ ^ 2 * S.momentum i a
    simp (disch := fun_prop) only [integral_const_mul, mean_add, integral_div]
    --> ⊢ η * (2 * ∫ (a_1 : Config (S.M + 2)), ‖X (displace a_1 i (t • axis a))‖ ^ 2 ∂S.all + (∫ (a_1 : Config (S.M + 2)), ‖S.Ψ (displace a_1 i (t • axis a)) - S.Ψ a_1‖ ^ 2 ∂S.all) / η ^ 4 + ∫ (x : Config (S.M + 2)), B x ^ 4 * ‖S.Ψ x‖ ^ 2 ∂S.all + ∫ (x : Config (S.M + 2)), … ∂S.all) ≤ …
    rw [integral_displace (F := (‖X ·‖ ^ 2)) i _ (by simp [period]),
      integral_displace (F := fun z => B z ^ 4 * ‖S.Ψ z‖ ^ 2) i _ fun z v => ?_]
    --> ⊢ η * (2 * ∫ (z : Fin (S.M + 2) → Electron), ‖X z‖ ^ 2 ∂configMeasure (region e S.n) + … + … + ∫ (z : Fin (S.M + 2) → Electron), B z ^ 4 * ‖S.Ψ z‖ ^ 2 ∂configMeasure (region e S.n)) ≤ …
    · grw [change, ht, ← S.momentum_le i a]
      --> ⊢ η * (… + (η ^ 2) ^ 2 * S.momentum i a / η ^ 4 + … + …) ≤ η * (… + S.momentum i a + …)
      exact le_of_eq (by field)
    --> z : Config (S.M + 2);  v : Fin 3 → ℤ
    --> ⊢ B (displace z i ((latticeVector e ↑S.n) v)) ^ 4 * ‖S.Ψ (displace z i ((latticeVector e ↑S.n) v))‖ ^ 2 = B z ^ 4 * ‖S.Ψ z‖ ^ 2
    · simp only [B, State.nearbyCount, displace_self, wrap_sub_add_period, S.period]
      --> ⊢ ((2 + ∑ x, wrap e S.n falloff ((displace z i ((latticeVector e ↑S.n) v) x).1 - (z i).1)) ^ m) ^ 4 * ‖S.Ψ z‖ ^ 2 = ((2 + ∑ i_1, wrap e S.n falloff ((z i_1).1 - (z i).1)) ^ m) ^ 4 * ‖S.Ψ z‖ ^ 2
      rw [sum_displace _ _ _ fun x => wrap e S.n falloff (x - _), wrap_add_period_sub,
        Fintype.sum_eq_add_sum_compl i]

variable {S : ℕ → State e} (calm : HasMoments S)
include calm

/-- **The difference tends to the true current**, uniformly in the torus. -/
theorem tendsto_testedCurrent (hc : ‖c‖ = 1) :
    Tendsto (fun p => (S p.2).testedCurrent (φ _) c k a p.1 -
      (∑ i, (S p.2).singleSlope (φ _) c k a i 0) / ((S p.2).M + 2)) doubleLimit (𝓝 0) := by
  obtain ⟨m, first, second⟩ :=
    ((H.singlePart_sub_le k a hc).and (H.singlePart_sub_le (∂[a] k) a hc)).exists
  --> m : ℕ
  obtain ⟨⟨K, hK⟩, C, hC⟩ := calm
  --> K : ℝ;  hK : ∀ᶠ (j : ℕ) in atTop, (S j).kinetic ≤ K;  C : ℝ
  --> hC : ∀ᶠ (j : ℕ) in atTop, ∀ (x : Space), ∫ (z : Config ((S j).M + 2)), rexp ((S j).nearbyCount z x) * ‖(S j).Ψ z‖ ^ 2 ∂(S j).all ≤ C
  obtain ⟨D, pos, hD⟩ := State.exists_sum_nearbyCount_le e (m * 4)
  --> D : ℝ;  pos : D ≥ 0
  --> hD : ∀ (S : State e) (z : Config (S.M + 2)), ∑ i, S.nearbyCount z (z i).1 ^ (m * 4) ≤ D * ∫ (x : Space) in region e S.n, rexp (S.nearbyCount z x)
  refine squeeze_zero_norm' ?_ (by
    --> ⊢ Tendsto ?m.173 doubleLimit (𝓝 0)
    simpa using (tendsto_step.mono_right nhdsWithin_le_nhds).sqrt.mul_const
      (1 + 7 * K + 3 * (D * cellVolume e * C)))
  --> ⊢ ∀ᶠ (n : ℝ × ℕ) in doubleLimit, ‖(S n.2).testedCurrent (φ (S n.2)) c k a n.1 - (∑ i, (S n.2).singleSlope (φ (S n.2)) c k a i 0) / (↑(S n.2).M + 2)‖ ≤ √n.1 * (1 + 7 * K + 3 * (D * cellVolume e * C))
  filter_upwards [tendsto_step.eventually (Ioc_mem_nhdsGT one_pos), tendsto_torus.eventually hK,
    tendsto_torus.eventually hC] with ⟨h, j⟩ hh
  --> h : ℝ;  j : ℕ;  hh : 0 < (h, j).1 ∧ (h, j).1 ≤ 1
  --> ⊢ (S (h, j).2).kinetic ≤ K → (∀ (x : Space), ∫ (z : Config ((S (h, j).2).M + 2)), rexp ((S (h, j).2).nearbyCount z x) * ‖(S (h, j).2).Ψ z‖ ^ 2 ∂(S (h, j).2).all ≤ C) → ‖(S (h, j).2).testedCurrent (φ (S (h, j).2)) c k a (h, j).1 - (∑ i, (S (h, j).2).singleSlope (φ (S (h, j).2)) c k a i 0) / (↑(S (h, j).2).M + 2)‖ ≤ √(h, j).1 * …
  generalize S _ = S
  --> hK : ∀ᶠ (j : ℕ) in atTop, (S✝ j).kinetic ≤ K
  --> hC : ∀ᶠ (j : ℕ) in atTop, ∀ (x : Space), ∫ (z : Config ((S✝ j).M + 2)), rexp ((S✝ j).nearbyCount z x) * ‖(S✝ j).Ψ z‖ ^ 2 ∂(S✝ j).all ≤ C
  --> S : State e
  --> ⊢ S.kinetic ≤ K → (∀ (x : Space), ∫ (z : Config (S.M + 2)), rexp (S.nearbyCount z x) * ‖S.Ψ z‖ ^ 2 ∂S.all ≤ C) → ‖S.testedCurrent (φ S) c k a (h, j).1 - (∑ i, S.singleSlope (φ S) c k a i 0) / (↑S.M + 2)‖ ≤ …
  intro hK hC
  --> hK : S.kinetic ≤ K
  --> hC : ∀ (x : Space), ∫ (z : Config (S.M + 2)), rexp (S.nearbyCount z x) * ‖S.Ψ z‖ ^ 2 ∂S.all ≤ C
  have root : √h ∈ Set.Ioc 0 1 := ⟨sqrt_pos.2 hh.1, sqrt_le_one.2 hh.2⟩
  -- For each electron, the difference is the derivative at a displacement of at most `h`.
  have each (i) : ‖centralDiff h a (S.singlePart (φ S) c k i S.Ψ) - S.singleSlope (φ S) c k a i 0‖ ≤
      √h * (1 + 7 * K + 3 * ∫ z, (S.nearbyCount z (z i).1 ^ m) ^ 4 * ‖S.Ψ z‖ ^ 2 ∂S.all) := by
    obtain ⟨t, ht, eq⟩ :=
      exists_centralDiff_eq hh.1 (S.hasDerivAt_singlePart c k a i (H.continuous S))
    --> t : ℝ;  ht : ‖t‖ ≤ (h, j).1
    --> eq : centralDiff (h, j).1 a (S.singlePart (φ S) c k i S.Ψ) = S.singleSlope (φ S) c k a i (t • axis a)
    replace ht := ht.trans (sq_sqrt hh.1.le).ge
    --> ht : ‖t‖ ≤ √(h, j).1 ^ 2
    grw [eq, State.singleSlope, State.singleSlope, add_sub_add_comm, ← mul_sub, norm_add_le,
      norm_mul, first S i _ (S.continuous_deriv i a) (by simp) _ root t ht,
      second S i _ S.continuous (by simp) _ root t ht, S.normalised, ← State.momentum,
      S.momentum_le, hK]
    --> ⊢ √h * (2 * (2 * K) + 2 * K + 2 * …) + ‖2⁻¹‖ * (√h * (2 * 1 + 2 * K + 2 * ∫ (z : Config (S.M + 2)), (S.nearbyCount z (z i).1 ^ m) ^ 4 * ‖S.Ψ z‖ ^ 2 ∂S.all)) ≤ √h * (1 + 7 * K + 3 * ∫ (z : Config (S.M + 2)), (S.nearbyCount z (z i).1 ^ m) ^ 4 * ‖S.Ψ z‖ ^ 2 ∂S.all)
    exact le_of_eq (by norm_num; /-> ⊢ … + 1 / 2 * (√h * (2 + 2 * K + …)) = … -/ ring)
  -- The sum of their errors is bounded by the exponential moment.
  grw [S.testedCurrent_eq _ _ _ _ (H.continuous S), ← sub_div, ← sum_sub_distrib, norm_div,
    norm_sum_le, each, ← S.mean_le pos (hD S) hC, norm_of_nonneg (by positivity)]
  --> ⊢ (∑ i, √h * (1 + 7 * K + 3 * ∫ (z : Config (S.M + 2)), (S.nearbyCount z (z i).1 ^ m) ^ 4 * ‖S.Ψ z‖ ^ 2 ∂S.all)) / (↑S.M + 2) ≤ √(h, j).1 * (1 + 7 * K + 3 * S.mean fun z => ∑ i, S.nearbyCount z (z i).1 ^ (m * 4))
  simp (disch := fun_prop) only [State.mean, sum_mul, mean_sum, pow_mul, ← mul_sum,
    sum_add_distrib (f := fun _ => 1 + 7 * K), sum_const, card_fin, nsmul_eq_mul]
  --> ⊢ √h * (↑(S.M + 2) * (1 + 7 * K) + 3 * ∑ i, …) / (↑S.M + 2) ≤ √h * (1 + 7 * K + 3 * ((∑ i, ∫ (x : Config (S.M + 2)), (S.nearbyCount x (x i).1 ^ m) ^ 4 * ‖S.Ψ x‖ ^ 2 ∂S.all) / (↑S.M + 2)))
  exact le_of_eq (by push_cast; /-> ⊢ √h * ((↑S.M + 2) * (1 + 7 * K) + …) / (↑S.M + 2) = … -/ field)

/-- **Integration by parts**, as in Stein's identity. Against a real field `φ`, the operator `i j`
gives minus half the divergence of that field. -/
theorem tendsto_stein :
    Tendsto (fun p => (S p.2).testedCurrent (φ _) 1 k a p.1 +
        2⁻¹ * (S p.2).mean fun z => ∑ i, ⟪φ' a _ z i, fieldAround e _ k (z i).1⟫)
      doubleLimit (𝓝 0) := by
  refine (H.tendsto_testedCurrent k a calm norm_one).congr fun p => ?_
  --> p : ℝ × ℕ
  --> ⊢ … - (∑ i, (S p.2).singleSlope (φ (S p.2)) 1 k a i 0) / (↑(S p.2).M + 2) = (S p.2).testedCurrent (φ (S p.2)) 1 k a p.1 + …
  generalize S p.2 = S
  --> calm : HasMoments S✝;  S : State e
  --> ⊢ S.testedCurrent (φ S) 1 k a p.1 - (∑ i, S.singleSlope (φ S) 1 k a i 0) / (↑S.M + 2) = S.testedCurrent (φ S) 1 k a p.1 + 2⁻¹ * S.mean fun z => ∑ i, ⟪φ' a S z i, fieldAround e S.n k (z i).1⟫
  have ⟨_, _⟩ := And.intro (H.continuous S) (H.continuous' a S)
  -- For each electron, the three terms form a total derivative.
  --> left✝ : Continuous (φ S);  right✝ : ∀ (i : Fin (S.M + 2)), Continuous fun x => φ' a S x i
  have parts (i) : S.singleSlope (φ S) 1 k a i 0 =
      -(2⁻¹ * ∫ z, ⟪φ' a S z i, fieldAround e S.n k (z i).1⟫ * ‖S.Ψ z‖ ^ 2 ∂S.all) := by
    simp (disch := fun_prop) only [eq_neg_iff_add_eq_zero, State.singleSlope, State.singlePart,
      smul_zero, add_zero, displace_zero, one_mul, ← integral_const_mul, ← mean_add]
    --> ⊢ ∫ (x : Config (S.M + 2)), ⟪φ S x, fieldAround e S.n k (x i).1⟫ * ⟪S.Ψ x, partialDeriv S.Ψ i a x⟫ + 2⁻¹ * (⟪φ S x, fieldAround e S.n (∂[a] k) (x i).1⟫ * ⟪S.Ψ x, S.Ψ x⟫) + 2⁻¹ * (⟪φ' a S x i, fieldAround e S.n k (x i).1⟫ * ‖S.Ψ x‖ ^ 2) ∂S.all = 0
    refine HasPartial.integral_eq_zero (i := i) (a := a)
      (F := fun z => 2⁻¹ * (⟪φ S z, fieldAround e S.n k (z i).1⟫ * ‖S.Ψ z‖ ^ 2)) (fun t z => ?_)
      fun z m => by simp [H.periodic]
    --> t : ℝ;  z : Config (S.M + 2)  ⊢ (long)
    simp only [displace_self, real_inner_self_eq_norm_sq]
    exact ((((H.hasPartial a S i t z).inner ℝ (hasDerivAt_fieldAround k _ a t)).fun_mul
      (S.hasPartial i a t z).norm_sq).const_mul _).congr_deriv (by ring)
  simp (disch := fun_prop) only [parts, State.mean, sum_mul, mean_sum, sum_neg_distrib, ← mul_sum]
  --> ⊢ S.testedCurrent (φ S) 1 k a p.1 - -(2⁻¹ * ∑ i, ∫ (z : Config (S.M + 2)), … * ‖S.Ψ z‖ ^ 2 ∂S.all) / (↑S.M + 2) = S.testedCurrent (φ S) 1 k a p.1 + 2⁻¹ * ((∑ i, ∫ (x : Config (S.M + 2)), ⟪φ' a S x i, fieldAround e S.n k (x i).1⟫ * ‖S.Ψ x‖ ^ 2 ∂S.all) / (↑S.M + 2))
  ring

end IsRegular

end Jellium.Brake

end

end Jellium.Upper.Brake.Currents

section Jellium.Upper.Brake.Large

/-!
# Large tori

Wrapping doesn't respect products, but on a large torus it nearly does. So the integrals of products
of wrapped functions converge to those in all of space. We prove this by dominated convergence, with
the wrapped `falloff` as the majorant.

## Main statements

* `Falls.localLimit`: a wrapped function tends to the original one.
* `DominatedLimit.add` and `DominatedLimit.mul`: such limits can be added and multiplied.
* `DominatedLimit.tendsto_integral`: they can be integrated.
-/

open MeasureTheory Filter Topology Jellium.Math
open scoped Shortcuts

namespace Jellium.Brake

variable {e : Fin 3 → Space} {E : Type} [NormedAddCommGroup E] {f : Space → E} {g : Space → ℝ}

section Wrap

variable (he : 0 < cellVolume e)
include he

theorem eventually_isTorus : ∀ᶠ n in atTop, IsTorus e n :=
  (eventually_gt_atTop 0).mono fun _ => .mk he

/-- As the torus grows, a wrapped function tends to the original one, since all its other translates
recede. -/
theorem Falls.tendsto_wrap [CompleteSpace E] (h : Falls f) (x : Space) :
    Tendsto (wrap e · f x) atTop (𝓝 (f x)) := by
  have : IsTorus e 1 := ⟨he, one_pos⟩
  obtain ⟨C, _, le⟩ := h.le
  --> C : ℝ;  left✝ : C ≥ 0;  le : ∀ (x : Space), ‖f x‖ ≤ C * falloff x
  have size (n : ℕ) (m) : ‖latticeVector e n m‖ = n * ‖latticeVector e (1 : ℕ) m‖ := by
    simp [latticeVector_apply, mul_smul, ← Finset.smul_sum, norm_smul]
  replace le (v) : ‖f (x + v)‖ ≤ C * (1 + ‖x‖) ^ 4 * falloff v := by
    grw [le, falloff_add_le, mul_assoc]
  rw [← tsum_ite_eq (0 : Fin 3 → ℤ) fun _ => f x]
  --> ⊢ Tendsto (fun x_1 => wrap e x_1 f x) atTop (𝓝 (∑' (b' : Fin 3 → ℤ), if b' = 0 then f x else 0))
  refine tendsto_tsum_of_dominated_convergence ((summable_falloff e 1).mul_left (C * (1 + ‖x‖) ^ 4))
    (fun m => ?_) ((eventually_ge_atTop 1).mono fun n hn m => ?_)
  --> m : Fin 3 → ℤ
  --> ⊢ Tendsto (fun x_1 => f (x + (latticeVector e ↑x_1) m)) atTop (𝓝 (if m = 0 then f x else 0))
  · split_ifs with hm
    --> hm : m = 0  ⊢ Tendsto (fun x_1 => f (x + (latticeVector e ↑x_1) m)) atTop (𝓝 (f x))
    · simp [hm]
    --> hm : ¬m = 0  ⊢ Tendsto (fun x_1 => f (x + (latticeVector e ↑x_1) m)) atTop (𝓝 0)
    have pos : 0 < ‖latticeVector e (1 : ℕ) m‖ := norm_pos_iff.2 fun h => hm <| funext fun k => by
      --> h : (latticeVector e ↑1) m = 0;  k : Fin 3  ⊢ m k = 0 k
      have := inner_dualEdge_latticeVector (L := (1 : ℕ)) he m k
      --> this : inner ℝ (dualEdge e k) ((latticeVector e ↑1) m) = ↑1 * ↑(m k)
      rw [h] at this
      --> this : inner ℝ (dualEdge e k) 0 = ↑1 * ↑(m k)
      simpa using this.symm
    refine squeeze_zero_norm (fun _ => le _) (.const_div_atTop
      ((tendsto_pow_atTop four_ne_zero).comp (tendsto_atTop_add_const_left _ _ ?_)) _)
    --> ⊢ Tendsto (fun x => ‖(latticeVector e ↑x) m‖) atTop atTop
    exact (tendsto_natCast_atTop_atTop.atTop_mul_const pos).congr fun n => (size n m).symm
  --> n : ℕ;  hn : 1 ≤ n;  m : Fin 3 → ℤ
  --> ⊢ ‖f (x + (latticeVector e ↑n) m)‖ ≤ C * (1 + ‖x‖) ^ 4 * falloff ((latticeVector e ↑1) m)
  · grw [le, falloff, falloff, size n, ← hn, Nat.cast_one, one_mul]

/-- On a large torus, wrapping hardly raises the maximum of a function. -/
theorem Falls.eventually_wrap_le (h : Falls g) {a b : ℝ} (ha : ∀ x, g x ≤ a) (hb : a < b) :
    ∀ᶠ n in atTop, ∀ x, wrap e n g x ≤ b := by
  obtain ⟨C, _, le⟩ := h.le
  --> C : ℝ;  left✝ : C ≥ 0;  le : ∀ (x : Space), ‖g x‖ ≤ C * falloff x
  have small :=
    (((falls_falloff.tendsto_wrap he 0).sub_const (falloff 0)).const_mul (C * 2 ^ 4)).const_add a
  --> small : Tendsto (fun x => a + C * 2 ^ 4 * (wrap e x falloff 0 - falloff 0)) atTop (𝓝 (a + C * 2 ^ 4 * (falloff 0 - falloff 0)))
  filter_upwards [eventually_isTorus he, small.eventually_le_const (u := b) (by simpa)]
    with n _ hn x
  -- Take the image of `x` that is nearest to the origin. Each other one is at least half its period
  -- away, so together they add little.
  --> n : ℕ;  a✝ : IsTorus e n;  hn : a + C * 2 ^ 4 * (wrap e n falloff 0 - falloff 0) ≤ b;  x : Space
  obtain ⟨o, nearest⟩ := (tendsto_nhdsWithin_iff.2
    ⟨(falls_falloff.hasSum (e := e) (n := n) x).summable.tendsto_cofinite_zero,
      .of_forall fun _ => Set.mem_Ioi.2 (falloff_pos _)⟩).inv_tendsto_nhdsGT_zero.exists_forall_le
  --> o : Fin 3 → ℤ
  --> nearest : ∀ (a : Fin 3 → ℤ), (fun m => falloff (x + (latticeVector e ↑n) m))⁻¹ o ≤ (fun m => falloff (x + (latticeVector e ↑n) m))⁻¹ a
  rw [← wrap_add_period x o]
  --> ⊢ wrap e n g (x + (latticeVector e ↑n) o) ≤ b
  refine (hasSum_le (fun m => ?_) (h.hasSum _)
    (((falls_falloff.hasSum (e := e) (n := n) 0).mul_left (C * 2 ^ 4)).update 0 a)).trans
    (hn.trans_eq' (by simp; /-> ⊢ a + C * 2 ^ 4 * (wrap e n falloff 0 - falloff 0) = a - C * 2 ^ 4 * falloff 0 + C * 2 ^ 4 * wrap e n falloff 0 -/ ring))
  --> m : Fin 3 → ℤ
  --> ⊢ g (x + (latticeVector e ↑n) o + (latticeVector e ↑n) m) ≤ Function.update (fun i => C * 2 ^ 4 * falloff (0 + (latticeVector e ↑n) i)) 0 a m
  obtain rfl | hm := eq_or_ne m 0
  --> ⊢ g (x + (latticeVector e ↑n) o + (latticeVector e ↑n) 0) ≤ Function.update … 0 a 0
  · simpa using ha _
  --> hm : m ≠ 0
  have far := nearest (o + m)
  --> far : (fun m => falloff (x + (latticeVector e ↑n) m))⁻¹ o ≤ (fun m => falloff (x + (latticeVector e ↑n) m))⁻¹ (o + m)
  simp (disch := positivity) only [Pi.inv_apply, falloff, inv_inv, pow_le_pow_iff_left₀, map_add,
    ← add_assoc] at far
  --> far : 1 + ‖x + (latticeVector e ↑n) o‖ ≤ 1 + ‖x + (latticeVector e ↑n) o + (latticeVector e ↑n) m‖
  grw [Function.update_of_ne hm, Real.le_norm_self (g _), le, zero_add, mul_assoc, ← falloff_le]
  --> ⊢ 1 + ‖(latticeVector e ↑n) m‖ ≤ 2 * (1 + ‖x + (latticeVector e ↑n) o + (latticeVector e ↑n) m‖)
  linarith [norm_le_add_norm_add' (x + latticeVector e n o) (latticeVector e n m)]

end Wrap

variable (e) (n : ℕ → ℕ)

/-- The continuous functions `f' j`, on the tori of the sizes `n j`, tend to `f`, and stay below a
multiple of the weights `w j`. -/
structure DominatedLimit (w f' : ℕ → Space → ℝ) (f : Space → ℝ) : Prop where
  tendsto : ∀ x, Tendsto (f' · x) atTop (𝓝 (f x))
  continuous : ∀ j, Continuous (f' j)
  periodic : ∀ j, IsLatticePeriodic e (n j) (f' j)
  le : ∃ C ≥ 0, ∀ᶠ j in atTop, ∀ x, ‖f' j x‖ ≤ C * w j x

/-- Functions on growing tori converge, and stay bounded. -/
abbrev BoundedLimit := DominatedLimit e n fun _ _ => 1

/-- Functions on growing tori converge, and stay near the origin and its images. -/
abbrev LocalLimit := DominatedLimit e n fun j => wrap e (n j) falloff

namespace DominatedLimit

variable {e n} {w f' g' : ℕ → Space → ℝ} {f : Space → ℝ}

theorem const {c' : ℕ → ℝ} {c : ℝ} (h : Tendsto c' atTop (𝓝 c)) :
    BoundedLimit e n (fun j _ => c' j) fun _ => c :=
  ⟨fun _ => h, fun _ => continuous_const, fun _ _ _ => rfl, ‖c‖ + 1, by positivity,
    by simpa using h.norm.eventually_le_const (lt_add_one _)⟩

theorem add (hf : DominatedLimit e n w f' f) (hg : DominatedLimit e n w g' g) :
    DominatedLimit e n w (fun j x => f' j x + g' j x) fun x => f x + g x :=
  have ⟨⟨C, _, hC⟩, D, _, hD⟩ := And.intro hf.le hg.le
  ⟨fun x => (hf.tendsto x).add (hg.tendsto x), fun j => (hf.continuous j).add (hg.continuous j),
    fun j m x => congrArg₂ _ (hf.periodic j m x) (hg.periodic j m x), C + D, by positivity,
    (hC.and hD).mono fun _ h x => add_mul C .. ▸ norm_add_le_of_le (h.1 x) (h.2 x)⟩

theorem mul (hf : BoundedLimit e n f' f) (hg : DominatedLimit e n w g' g) :
    DominatedLimit e n w (fun j x => f' j x * g' j x) fun x => f x * g x :=
  have ⟨⟨C, _, hC⟩, D, _, hD⟩ := And.intro hf.le hg.le
  ⟨fun x => (hf.tendsto x).mul (hg.tendsto x), fun j => (hf.continuous j).mul (hg.continuous j),
    fun j m x => congrArg₂ _ (hf.periodic j m x) (hg.periodic j m x), C * D, by positivity,
    (hC.and hD).mono fun _ h x => (norm_mul_le_of_le (h.1 x) (h.2 x)).trans_eq (by ring)⟩

variable [T : ∀ j, IsTorus e (n j)] (hn : Tendsto n atTop atTop)
include hn

theorem bounded (h : LocalLimit e n f' f) : BoundedLimit e n f' f := by
  obtain ⟨C, _, hC⟩ := h.le
  --> C : ℝ;  left✝ : C ≥ 0;  hC : ∀ᶠ (j : ℕ) in atTop, ∀ (x : Space), ‖f' j x‖ ≤ C * wrap e (n j) falloff x
  refine ⟨h.tendsto, h.continuous, h.periodic, C * 2, by positivity, ?_⟩
  --> ⊢ ∀ᶠ (j : ℕ) in atTop, ∀ (x : Space), ‖f' j x‖ ≤ C * 2 * 1
  filter_upwards [hC,
      hn.eventually (falls_falloff.eventually_wrap_le (T 0).volume_pos falloff_le_one one_lt_two)]
    with j h le x
  --> j : ℕ;  h : ∀ (x : Space), ‖f' j x‖ ≤ C * wrap e (n j) falloff x
  --> le : ∀ (x : Space), wrap e (n j) falloff x ≤ 2;  x : Space
  grw [h, le, mul_one]

theorem _root_.Jellium.Brake.Falls.localLimit (h : Falls f) :
    LocalLimit e n (fun j => wrap e (n j) f) f :=
  ⟨fun x => (h.tendsto_wrap (T 0).volume_pos x).comp hn, fun _ => h.continuous_wrap,
    fun _ => periodic_wrap f,
    h.le.imp fun _ h => ⟨h.1, .of_forall fun _ => falls_falloff.norm_wrap_le h.2⟩⟩

/-- **Dominated convergence on the tori.** -/
theorem tendsto_integral (h : LocalLimit e n f' f) :
    Tendsto (fun j => ∫ x in region e (n j), f' j x) atTop (𝓝 (∫ x, f x)) := by
  obtain ⟨C, _, hC⟩ := h.le
  --> C : ℝ;  left✝ : C ≥ 0;  hC : ∀ᶠ (j : ℕ) in atTop, ∀ (x : Space), ‖f' j x‖ ≤ C * wrap e (n j) falloff x
  have unit := falls_falloff.localLimit (e := e) hn
  -- Divide by the wrapped weight, and unfold that weight. This gives integrals over all of space,
  -- with a fixed majorant.
  --> unit : LocalLimit e n (fun j => wrap e (n j) falloff) falloff
  have ratio (j) := (h.continuous j).div₀ (unit.continuous j) fun _ => (wrap_falloff_pos _).ne'
  --> ratio : ∀ (j : ℕ), Continuous fun x => f' j x / wrap e (n j) falloff x
  refine (tendsto_integral_filter_of_dominated_convergence _
    (.of_forall fun j => (falls_falloff.continuous.fun_mul (ratio j)).aestronglyMeasurable)
    (hC.mono fun j h => .of_forall fun x => norm_mul_le_of_le le_rfl ?_)
    (falls_falloff.integrable.norm.mul_const C) (.of_forall fun x => ?_)).congr fun j => ?_
  --> j : ℕ;  h : ∀ (x : Space), ‖f' j x‖ ≤ C * wrap e (n j) falloff x;  x : Space
  --> ⊢ ‖f' j x / wrap e (n j) falloff x‖ ≤ C
  · rw [norm_div, Real.norm_of_nonneg (wrap_falloff_pos x).le, div_le_iff₀ (wrap_falloff_pos x)]
    --> ⊢ ‖f' j x‖ ≤ C * wrap e (n j) falloff x
    exact h x
  --> x : Space  ⊢ Tendsto (fun n_1 => falloff x * (f' n_1 x / wrap e (n n_1) falloff x)) atTop (𝓝 (f x))
  · simpa [mul_div_cancel₀ _ (falloff_pos x).ne'] using
      ((h.tendsto x).div (unit.tendsto x) (falloff_pos x).ne').const_mul (falloff x)
  --> j : ℕ
  --> ⊢ ∫ (a : Space), falloff a * (f' j a / wrap e (n j) falloff a) ∂volume = ∫ (x : Space) in region e (n j), f' j x
  · refine (falls_falloff.integral_wrap_smul (e := e) (n := n j)
      (fun m x => by simp [h.periodic j m]) (ratio j)).symm.trans ?_
    --> ⊢ ∫ (x : Space) in region e (n j), wrap e (n j) falloff x • (f' j x / wrap e (n j) falloff x) = …
    simp [mul_div_cancel₀ _ (wrap_falloff_pos _).ne']

/-- Dominated convergence with a parameter `r`, for an integrand that stays near the origin or near
`r`. -/
theorem integral {F' : ℕ → Space → Space → ℝ} {F : Space → Space → ℝ}
    (h : ∀ r x, Tendsto (F' · r x) atTop (𝓝 (F r x)))
    (hc : ∀ j, Continuous fun p : Space × Space => F' j p.1 p.2)
    (hp : ∀ j r, IsLatticePeriodic e (n j) (F' j r) ∧ IsLatticePeriodic e (n j) (F' j · r))
    {C : ℝ} (hC : 0 ≤ C)
    (le : ∀ᶠ j in atTop, ∀ r x,
      ‖F' j r x‖ ≤ C * (wrap e (n j) falloff x + wrap e (n j) falloff (x - r))) :
    BoundedLimit e n (fun j r => ∫ x in region e (n j), F' j r x) fun r => ∫ x, F r x where
  tendsto r := tendsto_integral hn ⟨h r, fun j => (hc j).comp (.prodMk_right r), (hp · r |>.1),
    C * (1 + (1 + ‖-r‖) ^ 4), by positivity,
    le.mono fun j le x => by
      --> ⊢ ‖F' j r x‖ ≤ C * (1 + (1 + ‖-r‖) ^ 4) * wrap e (n j) falloff x
      grw [le, ← neg_add_eq_sub, wrap_falloff_add_le, mul_assoc, one_add_mul]⟩
  continuous j := continuous_mean (hc j)
  periodic j m r := by simp only [(hp j _).2 m r]
  le := ⟨‖C * (2 * ∫ x, falloff x)‖, norm_nonneg _,
    le.mono fun j le r => by
      --> ⊢ ‖∫ (x : Space) in region e (n j), F' j r x‖ ≤ ‖C * (2 * ∫ (x : Space), falloff x)‖ * 1
      grw [norm_integral_le_of_norm_le hasMean (.of_forall (le r)), integral_const_mul,
        integral_add hasMean hasMean, integral_sub_right (periodic_wrap _),
        falls_falloff.integral_wrap, ← two_mul, mul_one, ← Real.le_norm_self]⟩

end DominatedLimit

end Jellium.Brake

end Jellium.Upper.Brake.Large

section Jellium.Upper.Brake.Gram

/-!
# Densities and currents, by the two-body density matrix

Densities and currents are sums over the electrons. So the inner product of two of them, applied to
the state, has a part from single electrons and a part from pairs. The first is bounded by the
kinetic energy, and the second converges along with the two-body density matrix.

## Main statements

* `State.integral_sum_sum` is this splitting, on one torus. It defines the mean of a form,
  `State.expect`.
* `Converges` lists all that we assume about a sequence of states.
* `Converges.exists_expect_le` bounds the mean of a form by its value in the infinite system.
-/

open MeasureTheory Filter Topology Finset Real Jellium.Math Jellium.Kick
open Complex (I)
open Matrix (vecCons)
open scoped Shortcuts RealInnerProductSpace ComplexConjugate

noncomputable section

namespace Jellium.Brake

variable {e : Fin 3 → Space}

/-- A sum over two indices that doesn't depend on their names has only two different terms. -/
theorem sum_sum_of_perm {M : ℕ} {T : Fin (M + 2) → Fin (M + 2) → ℝ}
    (h : ∀ (σ : Equiv.Perm _) i j, T (σ i) (σ j) = T i j) :
    ∑ i, ∑ j, T i j = (M + 2) * (T 0 0 + (M + 1) * T 0 1) := by
  have row (i) : ∑ j, T i j = ∑ j, T 0 j :=
    Fintype.sum_equiv (.swap 0 i) _ _ fun j => by simp [← h (.swap 0 i) i]
  have other (j : Fin (M + 1)) : T 0 j.succ = T 0 1 := by
    simp [← h (.swap 1 j.succ) 0 1, Equiv.swap_apply_of_ne_of_ne, j.succ_ne_zero.symm]
  simp [sum_congr rfl fun i _ => row i, Fin.sum_univ_succ (T 0), other, mul_add]

namespace State

variable (S : State e) (c : ℂ) (s s' : Space) (k l : Kernel) {κ : Space → ℝ}

theorem isTorusFunction : IsTorusFunction e S.n S.Ψ :=
  isTorusFunction_of_periodic S.torus.volume_pos S.torus.size_pos (by fun_prop) S.periodic

/-- The two-body density matrix of two electrons at the distance `r`, which are displaced by `s` in
the bra and by `s'` in the ket. We take its component along `c`, as in `pairIntegral`. -/
def pairOverlap (r : Space) : ℝ := ⟪c, S.γ ((r, r) + centred (-s)) (centred s')⟫

@[fun_prop]
theorem continuous_pairOverlap : Continuous (S.pairOverlap c s s') := by
  unfold pairOverlap
  --> ⊢ Continuous fun r => ⟪c, S.γ ((r, r) + centred (-s)) (centred s')⟫
  simp only [S.uniform 0, torusInner]
  --> ⊢ Continuous fun r => ⟪c, (cellVolume e * ((↑S.M + 2) * (↑S.M + 1))) • ∑ σ, ∑ τ, ∫ (z : Fin S.M → Electron), S.Ψ (vecCons (0 + ((r, r) + centred (-s)).1, σ) (vecCons (0 + (centred s').1, τ) z)) * (starRingEnd ℂ) (S.Ψ (vecCons (0 + ((r, r) + centred (-s)).2, σ) (vecCons (0 + (centred s').2, τ) z))) ∂configMeasure (region e S.n)⟫
  fun_prop

theorem periodic_pairOverlap : IsLatticePeriodic e S.n (S.pairOverlap c s s') := fun m r => by
  --> ⊢ S.pairOverlap c s s' (r + (latticeVector e ↑S.n) m) = S.pairOverlap c s s' r
  simp only [pairOverlap, S.uniform 0, zero_add, Prod.fst_add, Prod.snd_add, add_right_comm r,
    S.isTorusFunction.head]

/-- The component along `c` of the overlap of two states, in which the same electron is displaced by
`s` and by `s'`. -/
def overlap : ℝ := ∫ z, ⟪c * S.Ψ (displace z 0 s), S.Ψ (displace z 0 s')⟫ ∂S.all

theorem overlap_one : S.overlap 1 s s' = 1 - S.shiftDistSq 0 s s' / 2 := by
  simp (disch := fun_prop) only [shiftDistSq, overlap, norm_sub_sq_real, mean_add, mean_sub,
    integral_const_mul, integral_displace_sq, one_mul]
  --> ⊢ ∫ (z : Config (S.M + 2)), ⟪S.Ψ (displace z 0 s), S.Ψ (displace z 0 s')⟫ ∂S.all = 1 - (1 - 2 * ∫ (a : Config (S.M + 2)), ⟪S.Ψ (displace a 0 s), S.Ψ (displace a 0 s')⟫ ∂S.all + 1) / 2
  ring

/-- The imaginary part of the overlap is odd in the displacement. -/
theorem overlap_neg : S.overlap I 0 (-s) = -S.overlap I 0 s := by
  rw [overlap, overlap, ← integral_neg, ← integral_displace 0 s (by simp)]
  --> ⊢ ∫ (z : Fin (S.M + 2) → Electron), ⟪I * S.Ψ (displace (displace z 0 s) 0 0), S.Ψ (displace (displace z 0 s) 0 (-s))⟫ ∂configMeasure (region e S.n) = ∫ (a : Config (S.M + 2)), -⟪I * S.Ψ (displace a 0 0), S.Ψ (displace a 0 s)⟫ ∂S.all
  congr with z
  --> z : Fin (S.M + 2) → Electron  ⊢ … = -⟪I * S.Ψ (displace z 0 0), S.Ψ (displace z 0 s)⟫
  simp [displace_displace]
  --> ⊢ (S.Ψ z).im * (S.Ψ (displace z 0 s)).re - (S.Ψ z).re * (S.Ψ (displace z 0 s)).im = (S.Ψ (displace z 0 s)).re * (S.Ψ z).im - (S.Ψ (displace z 0 s)).im * (S.Ψ z).re
  ring

/-- The mean of the pair potential `κ` per electron, with the displacement `s` in the bra and `s'`
in the ket. Either both belong to one electron, or they belong to a pair. -/
def gram (κ : Space → ℝ) : ℝ :=
  S.overlap c s s' * κ ((2⁻¹ : ℝ) • s + (-2⁻¹ : ℝ) • s') +
    ∫ r in region e S.n, S.pairOverlap c s s' r * κ r

/-- **The reduction to two electrons.** -/
theorem integral_sum_sum (hp : IsLatticePeriodic e S.n κ) (hκ : Continuous κ := by fun_prop) :
    ∫ z, ∑ i, ∑ j, κ ((z i).1 + (2⁻¹ : ℝ) • s - ((z j).1 + (2⁻¹ : ℝ) • s')) *
        ⟪c * S.Ψ (displace z i s), S.Ψ (displace z j s')⟫ ∂S.all =
      (S.M + 2) * S.gram c s s' κ := by
  simp (disch := fun_prop) only [mean_sum]
  -- By antisymmetry all electrons are alike, and so are all pairs.
  --> ⊢ ∑ x, ∑ i, ∫ (x_1 : Config (S.M + 2)), κ ((x_1 x).1 + 2⁻¹ • s - ((x_1 i).1 + 2⁻¹ • s')) * ⟪c * S.Ψ (displace x_1 x s), S.Ψ (displace x_1 i s')⟫ ∂S.all = (↑S.M + 2) * S.gram c s s' κ
  rw [sum_sum_of_perm fun σ i j => .trans ?_ (integral_comp_perm σ _), gram]
  swap
  --> σ : Equiv.Perm (Fin (S.M + 2));  i j : Fin (S.M + 2)
  --> ⊢ (∫ (z : Fin (S.M + 2) → Electron), κ ((z (σ i)).1 + 2⁻¹ • s - ((z (σ j)).1 + 2⁻¹ • s')) * ⟪c * S.Ψ (displace z (σ i) s), S.Ψ (displace z (σ j) s')⟫ ∂Measure.pi fun x => electronMeasure (region e S.n)) = ∫ (z : Fin (S.M + 2) → Electron), κ (((z ∘ ⇑σ) i).1 + 2⁻¹ • s - (((z ∘ ⇑σ) j).1 + 2⁻¹ • s')) * ⟪c * S.Ψ (displace (z ∘ ⇑σ) i s), S.Ψ (displace (z ∘ ⇑σ) j s')⟫ ∂Measure.pi fun x => electronMeasure (region e S.n)
  · simp only [displace_comp_perm, S.fermionic.antisymm, Function.comp_apply]
    --> ⊢ … = ∫ (z : Fin (S.M + 2) → Electron), κ ((z (σ i)).1 + 2⁻¹ • s - ((z (σ j)).1 + 2⁻¹ • s')) * ⟪c * (↑↑(Equiv.Perm.sign σ) * S.Ψ (displace z (σ i) s)), ↑↑(Equiv.Perm.sign σ) * S.Ψ (displace z (σ j) s')⟫ ∂…
    obtain h | h := Int.units_eq_one_or σ.sign <;> simp [h, -Complex.inner]
  congr 2
  --> ⊢ (∫ (z : Fin (S.M + 2) → Electron), κ ((z 0).1 + 2⁻¹ • s - ((z 0).1 + 2⁻¹ • s')) * ⟪c * S.Ψ (displace z 0 s), S.Ψ (displace z 0 s')⟫ ∂Measure.pi fun x => electronMeasure (region e S.n)) = S.overlap c s s' * κ (2⁻¹ • s + -2⁻¹ • s')
  · simp only [add_sub_add_left_eq_sub, integral_const_mul, neg_smul, ← sub_eq_add_neg]
    --> ⊢ (κ (2⁻¹ • s - 2⁻¹ • s') * ∫ (a : Fin (S.M + 2) → Electron), ⟪c * S.Ψ (displace a 0 s), S.Ψ (displace a 0 s')⟫ ∂…) = S.overlap c s s' * κ (2⁻¹ • s - 2⁻¹ • s')
    exact mul_comm ..
  -- For two different electrons, the integral over all the others is the density matrix.
  --> ⊢ ((↑S.M + 1) * ∫ (z : Fin (S.M + 2) → Electron), κ ((z 0).1 + 2⁻¹ • s - ((z 1).1 + 2⁻¹ • s')) * ⟪c * S.Ψ (displace z 0 s), S.Ψ (displace z 1 s')⟫ ∂Measure.pi fun x => electronMeasure (region e S.n)) = ∫ (r : Space) in region e S.n, S.pairOverlap c s s' r * κ r
  have := S.torus.volume_pos
  --> this : 0 < cellVolume e
  obtain ⟨G, _, hG⟩ : ∃ G : Electron → Electron → ℝ, (Continuous fun p : _ × _ => G p.1 p.2) ∧
      ∀ x y, ∫ z, ⟪c * S.Ψ (displace (vecCons x (vecCons y z)) 0 s),
        S.Ψ (displace (vecCons x (vecCons y z)) 1 s')⟫ ∂configMeasure (region e S.n) = G x y :=
    ⟨_, by fun_prop, fun _ _ => rfl⟩
  --> G : Electron → Electron → ℝ;  left✝ : Continuous fun p => G p.1 p.2
  --> hG : ∀ (x y : Electron), ∫ (z : Fin S.M → Electron), ⟪c * S.Ψ (displace (vecCons x (vecCons y z)) 0 s), S.Ψ (displace (vecCons x (vecCons y z)) 1 s')⟫ ∂configMeasure (region e S.n) = G x y
  have pair (x y) : ∑ σ, ∑ τ, G (x, σ) (y, τ) =
      S.pairOverlap c s s' (x + (2⁻¹ : ℝ) • s - (y + (2⁻¹ : ℝ) • s')) /
        (cellVolume e * ((S.M + 2) * (S.M + 1))) := by
    have half (s : Space) : (2⁻¹ : ℝ) • s + (2⁻¹ : ℝ) • s = s := by module
    rw [pairOverlap, S.uniform (y + (2⁻¹ : ℝ) • s'), real_inner_smul_right,
      mul_div_cancel_left₀ _ (by positivity)]
    --> ⊢ ∑ σ, ∑ τ, G (x, σ) (y, τ) = ⟪c, ∑ σ, ∑ τ, torusInner e S.n (fun z => S.Ψ (vecCons (y + 2⁻¹ • s' + ((x + 2⁻¹ • s - (y + 2⁻¹ • s'), x + 2⁻¹ • s - (y + 2⁻¹ • s')) + centred (-s)).1, σ) (vecCons (y + 2⁻¹ • s' + (centred s').1, τ) z))) fun z => S.Ψ (vecCons (y + 2⁻¹ • s' + ((x + 2⁻¹ • s - (y + 2⁻¹ • s'), x + 2⁻¹ • s - (y + 2⁻¹ • s')) + centred (-s)).2, σ) (vecCons (y + 2⁻¹ • s' + (centred s').2, τ) z))⟫
    simp only [inner_sum, centred, Prod.mk_add_mk, ← add_assoc, add_sub_cancel]
    --> ⊢ ∑ σ, ∑ τ, G (x, σ) (y, τ) = ∑ x_1, ∑ i, ⟪c, torusInner e S.n (fun z => S.Ψ (vecCons (x + 2⁻¹ • s + 2⁻¹ • -s, x_1) (vecCons (y + 2⁻¹ • s' + 2⁻¹ • s', i) z))) fun z => S.Ψ (vecCons (x + 2⁻¹ • s + -(2⁻¹ • -s), x_1) (vecCons (y + 2⁻¹ • s' + -(2⁻¹ • s'), i) z))⟫
    congr! 2 with σ _ τ
    --> σ : Bool;  a✝¹ : σ ∈ univ;  τ : Bool;  a✝ : τ ∈ univ
    --> ⊢ G (x, σ) (y, τ) = ⟪c, torusInner e S.n (fun z => S.Ψ (vecCons (x + 2⁻¹ • s + 2⁻¹ • -s, σ) (vecCons (y + 2⁻¹ • s' + 2⁻¹ • s', τ) z))) fun z => S.Ψ (vecCons (x + 2⁻¹ • s + -(2⁻¹ • -s), σ) (vecCons (y + 2⁻¹ • s' + -(2⁻¹ • s'), τ) z))⟫
    rw [torusInner, ← integral_inner hasMean, ← hG]
    simp only [Complex.inner, map_mul, mul_comm (conj c), ← mul_assoc, displace, vecCons,
      ← Fin.succ_zero_eq_one, ← Fin.cons_update, Fin.update_cons_zero, Fin.cons_succ, Fin.cons_zero,
      smul_neg, neg_neg, add_assoc, half, add_neg_cancel, add_zero]
  -- It depends only on their distance, so the last integral gives the volume.
  have shift (x) :=
    integral_sub_left (e := e) (n := S.n) (f := fun r => κ r * S.pairOverlap c s s' r)
      (fun m r => by simp only [hp m, S.periodic_pairOverlap c s s' m]) x
  --> shift : ∀ (x : Space), ∫ (y : Space) in region e S.n, κ (x - y) * S.pairOverlap c s s' (x - y) = ∫ (y : Space) in region e S.n, κ y * S.pairOverlap c s s' y
  rw [integral_eq_integral_vecCons₂ hasMean]
  --> ⊢ (↑S.M + 1) * ∫ (x : Electron), ∫ (y : Electron), ∫ (z : Fin S.M → Electron), κ ((vecCons x (vecCons y z) 0).1 + 2⁻¹ • s - ((vecCons x (vecCons y z) 1).1 + 2⁻¹ • s')) * ⟪c * S.Ψ (displace (vecCons x (vecCons y z)) 0 s), S.Ψ (displace (vecCons x (vecCons y z)) 1 s')⟫ ∂… ∂electronMeasure (region e S.n) ∂electronMeasure (region e S.n) = …
  simp only [Matrix.cons_val_zero, Matrix.cons_val_one, integral_const_mul, hG]
  --> ⊢ (↑S.M + 1) * ∫ (x : Electron), ∫ (y : Electron), κ (x.1 + 2⁻¹ • s - (y.1 + 2⁻¹ • s')) * G x y ∂electronMeasure (region e S.n) ∂electronMeasure (region e S.n) = …
  simp (disch := fun_prop) only [integral_electronMeasure (isCompact_region e S.n), ← mean_sum,
    ← mul_sum, pair]
  --> ⊢ (↑S.M + 1) * ∫ (x : Space) (x_1 : Space) in region e S.n, κ (x + 2⁻¹ • s - (x_1 + 2⁻¹ • s')) * (S.pairOverlap c s s' (x + 2⁻¹ • s - (x_1 + 2⁻¹ • s')) / (cellVolume e * ((↑S.M + 2) * (↑S.M + 1)))) = …
  simp only [mul_div, integral_div, sub_add_eq_sub_sub_swap, shift]
  --> ⊢ ((↑S.M + 1) * ∫ (a : Space) (y : Space) in region e S.n, κ y * S.pairOverlap c s s' y) / … = …
  simp [volume_real_region _ this, show (S.n ^ 3 : ℝ) = S.M + 2 from mod_cast S.card.symm, field,
    mul_comm (κ _)]

/-- The inner product of two displaced densities. -/
theorem integral_inner_hop :
    ∫ z, ⟪S.hop c k z s, S.hop 1 l z s'⟫ ∂S.all =
      (S.M + 2) * S.gram c s s' (wrap e S.n (k ⋆ mirror l)) := by
  simp only [← S.integral_sum_sum c s s' (periodic_wrap _) (continuous_wrap _), hop, sum_inner]
  --> ⊢ ∫ (z : Config (S.M + 2)), ∑ i, ⟪complexSMul (fieldAround e S.n k ((z i).1 + 2⁻¹ • s)) (c * S.Ψ (displace z i s)), ∑ i, complexSMul (fieldAround e S.n l ((z i).1 + 2⁻¹ • s')) (1 * S.Ψ (displace z i s'))⟫ ∂S.all = ∫ (z : Config (S.M + 2)), ∑ i, ∑ j, wrap e S.n (⇑((convolution k) (mirror l))) ((z i).1 + 2⁻¹ • s - ((z j).1 + 2⁻¹ • s')) * ⟪c * S.Ψ (displace z i s), S.Ψ (displace z j s')⟫ ∂S.all
  simp only [inner_sum, inner_complexSMul, inner_fieldAround, one_mul]

/-- The mean of a sum over pairs, by the two-body density matrix. -/
theorem mean_centredPairSum (hp : IsLatticePeriodic e S.n κ) (hκ : Continuous κ := by fun_prop) :
    S.mean (centredPairSum e S.n · κ) =
      S.gram 1 0 0 κ - (cellVolume e)⁻¹ * ∫ r in region e S.n, κ r := by
  have h := S.integral_sum_sum 1 0 0 hp
  --> h : ∫ (z : Config (S.M + 2)), ∑ i, ∑ j, κ ((z i).1 + 2⁻¹ • 0 - ((z j).1 + 2⁻¹ • 0)) * ⟪1 * S.Ψ (displace z i 0), S.Ψ (displace z j 0)⟫ ∂S.all = (↑S.M + 2) * S.gram 1 0 0 κ
  simp only [smul_zero, add_zero, displace_zero, one_mul, real_inner_self_eq_norm_sq,
    ← sum_mul] at h
  --> h : ∫ (z : Config (S.M + 2)), (∑ i, ∑ i_1, κ ((z i).1 - (z i_1).1)) * ‖S.Ψ z‖ ^ 2 ∂S.all = (↑S.M + 2) * S.gram 1 0 0 κ
  simp (disch := fun_prop) only [mean, centredPairSum, centredSum, integral_sub_left hp _ hκ,
    sum_sub_distrib, sub_mul, mean_sub, h, integral_const_mul, S.normalised]
  --> ⊢ ((↑S.M + 2) * S.gram 1 0 0 κ - (∑ x, (cellVolume e)⁻¹ • ∫ (y : Space) in region e S.n, κ y) * 1) / (↑S.M + 2) = …
  simp [field]

/-- `gram` as a linear function of the kernel that we wrap. -/
def gramMap : Kernel →ₗ[ℝ] ℝ where
  toFun k := S.gram c s s' (wrap e S.n k)
  map_add' k l := by
    --> ⊢ S.gram c s s' (wrap e S.n ⇑(k + l)) = S.gram c s s' (wrap e S.n ⇑k) + S.gram c s s' (wrap e S.n ⇑l)
    simp (disch := fun_prop) only [gram, wrap_add, mul_add, mean_add]
    ring
  map_smul' t k := by
    --> ⊢ S.gram c s s' (wrap e S.n ⇑(t • k)) = (RingHom.id ℝ) t • S.gram c s s' (wrap e S.n ⇑k)
    simp only [gram, wrap_smul, mul_left_comm _ t, integral_const_mul, ← mul_add]
    --> ⊢ t * (S.overlap c s s' * wrap e S.n (⇑k) (2⁻¹ • s + -2⁻¹ • s') + ∫ (a : Space) in region e S.n, S.pairOverlap c s s' a * wrap e S.n (⇑k) a) = (RingHom.id ℝ) t • (S.overlap c s s' * wrap e S.n (⇑k) (2⁻¹ • s + -2⁻¹ • s') + ∫ (r : Space) in region e S.n, S.pairOverlap c s s' r * wrap e S.n (⇑k) r)
    rfl

theorem gram_wrap : S.gram c s s' (wrap e S.n k) = S.gramMap c s s' k := rfl

/-- The mean of a form per electron, with the step `h`. It includes the single electrons, and
subtracts no background. -/
def expect (h : ℝ) : Form →ₗ[ℝ] ℝ where
  toFun F := F.value (S.gramMap · · ·) h
  map_add' F G := by
    --> ⊢ (F + G).value (fun x1 x2 x3 => ⇑(S.gramMap x1 x2 x3)) h = F.value (fun x1 x2 x3 => ⇑(S.gramMap x1 x2 x3)) h + G.value (fun x1 x2 x3 => ⇑(S.gramMap x1 x2 x3)) h
    simp only [Form.value, centralDiff, Pi.add_apply, map_add, smul_eq_mul, Fin.sum_univ_three]
    ring
  map_smul' t F := by
    --> ⊢ (t • F).value (fun x1 x2 x3 => ⇑(S.gramMap x1 x2 x3)) h = (RingHom.id ℝ) t • F.value (fun x1 x2 x3 => ⇑(S.gramMap x1 x2 x3)) h
    simp only [Form.value, centralDiff, Pi.smul_apply, map_smul, smul_eq_mul, Fin.sum_univ_three,
      RingHom.id_apply]
    ring

theorem expect_apply (h : ℝ) (F : Form) : S.expect h F = F.value (S.gramMap · · ·) h := rfl

variable {k} in
/-- The inner product of a density and a current. -/
theorem testedCurrent_centredSum (hk : ∫ x, k x = 0) (a : Fin 3) (h : ℝ) :
    S.testedCurrent (centredSum e S.n · (fieldAround e S.n k)) c l a h =
      centralDiff h a (S.gramMap c 0 · (k ⋆ mirror l)) := by
  have still (z) : complexSMul (centredSum e S.n z (fieldAround e S.n k)) (c * S.Ψ z) =
      S.hop c k z 0 := by
    simp [hop, centredSum_fieldAround z hk, sum_complexSMul]
  simp (disch := fun_prop) only [testedCurrent, still, current, centralDiff, real_inner_smul_right,
    inner_sub_right, integral_const_mul, mean_sub, integral_inner_hop, gram_wrap, smul_eq_mul]
  --> ⊢ (2 * h)⁻¹ * ((↑S.M + 2) * (S.gramMap c 0 (h • axis a)) ((convolution k) (mirror l)) - (↑S.M + 2) * (S.gramMap c 0 (-h • axis a)) ((convolution k) (mirror l))) / (↑S.M + 2) = (2 * h)⁻¹ * ((S.gramMap c 0 (h • axis a)) ((convolution k) (mirror l)) - (S.gramMap c 0 (-h • axis a)) ((convolution k) (mirror l)))
  field

/-- The inner product of two currents. -/
theorem integral_inner_current (a b : Fin 3) (h : ℝ) :
    ∫ z, ⟪S.current k a h z, S.current l b h z⟫ ∂S.all =
      (S.M + 2) * centralDiff h a fun s => centralDiff h b (S.gramMap 1 s · (k ⋆ mirror l)) := by
  simp (disch := fun_prop) only [current, centralDiff, real_inner_smul_right, real_inner_smul_left,
    inner_sub_right, inner_sub_left, integral_const_mul, mean_sub, integral_inner_hop, gram_wrap,
    smul_eq_mul]
  ring

/-- Displacements along two different axes also change the state little. -/
theorem norm_shiftDistSq_le (a b : Fin 3) (s t : ℝ) :
    ‖S.shiftDistSq 0 (s • axis a) (t • axis b)‖ ≤ 4 * (s ^ 2 + t ^ 2) * S.kinetic := by
  trans 2 * (S.shiftDistSq 0 (s • axis a) ((0 : ℝ) • axis a) +
    S.shiftDistSq 0 ((0 : ℝ) • axis b) (t • axis b))
  --> ⊢ … ≤ 2 * (S.shiftDistSq 0 (s • axis a) (0 • axis a) + S.shiftDistSq 0 (0 • axis b) (t • axis b))
  · simp (disch := fun_prop) only [shiftDistSq, zero_smul, ← mean_add, ← integral_const_mul]
    --> ⊢ ‖∫ (z : Config (S.M + 2)), ‖S.Ψ (displace z 0 (s • axis a)) - S.Ψ (displace z 0 (t • axis b))‖ ^ 2 ∂S.all‖ ≤ ∫ (a_1 : Config (S.M + 2)), 2 * (‖S.Ψ (displace a_1 0 (s • axis a)) - S.Ψ (displace a_1 0 0)‖ ^ 2 + ‖S.Ψ (displace a_1 0 0) - S.Ψ (displace a_1 0 (t • axis b))‖ ^ 2) ∂S.all
    refine norm_integral_le_of_norm_le hasMean (.of_forall fun z => ?_)
    --> z : Config (S.M + 2)
    --> ⊢ ‖…‖ ≤ 2 * (‖S.Ψ (displace z 0 (s • axis a)) - S.Ψ (displace z 0 0)‖ ^ 2 + ‖S.Ψ (displace z 0 0) - S.Ψ (displace z 0 (t • axis b))‖ ^ 2)
    grw [← add_sq_le, ← norm_sub_le_norm_sub_add_norm_sub, norm_pow, norm_norm]
  --> ⊢ 2 * (S.shiftDistSq 0 (s • axis a) (0 • axis a) + S.shiftDistSq 0 (0 • axis b) (t • axis b)) ≤ 4 * (s ^ 2 + t ^ 2) * S.kinetic
  · grw [shiftDistSq_le, shiftDistSq_le, momentum_le, momentum_le]
    --> ⊢ 2 * ((s - 0) ^ 2 * (2 * S.kinetic) + (0 - t) ^ 2 * (2 * S.kinetic)) ≤ 4 * (s ^ 2 + t ^ 2) * S.kinetic
    exact le_of_eq (by ring)

end State

/-! ### The infinite system -/

/-- States on growing tori, with bounded moments, whose two-body density matrices stay bounded and
tend to `γ`. -/
structure Converges (S : ℕ → State e) (γ : Dipole → Dipole → ℂ) : Prop extends HasMoments S where
  grows : Tendsto (S · |>.n) atTop atTop
  tendsto : ∀ A B, Tendsto (S · |>.γ A B) atTop (𝓝 (γ A B))
  bounded : ∃ C, ∀ᶠ j in atTop, ∀ A B, ‖(S j).γ A B‖ ≤ C

namespace Converges

variable {S : ℕ → State e} {γ : Dipole → Dipole → ℂ} (H : Converges S γ) {κ' : ℕ → Space → ℝ}
  {k : Kernel} {F : Form} {κ : ℝ}
include H

theorem localLimit (k : Kernel) : LocalLimit e (S · |>.n) (fun j => wrap e (S j).n k) k :=
  (falls k).localLimit H.grows

/-- The part of the pairs converges, for any potentials that tend to the kernel `k`. -/
theorem tendsto_pairOverlap (h : LocalLimit e (S · |>.n) κ' k) (c : ℂ) (s s' : Space) :
    Tendsto (fun j => ∫ r in region e (S j).n, (S j).pairOverlap c s s' r * κ' j r) atTop
      (𝓝 (pairIntegral γ c s s' k)) :=
  have ⟨C, hC⟩ := H.bounded
  DominatedLimit.tendsto_integral H.grows <|
    .mul ⟨fun _ => tendsto_const_nhds.inner (H.tendsto ..),
      fun _ => State.continuous_pairOverlap .., fun _ => State.periodic_pairOverlap _ c s s',
      ‖c‖ * |C|, by positivity, hC.mono fun j le r => by
        --> ⊢ ‖(S j).pairOverlap c s s' r‖ ≤ ‖c‖ * |C| * 1
        grw [State.pairOverlap, norm_inner_le_norm, le, mul_one, ← le_abs_self]⟩ h

/-- In the mean of a sum over pairs, any potentials that tend to a kernel may be replaced by that
kernel. The limit is the term of the background. -/
theorem tendsto_centredPairSum (h : LocalLimit e (S · |>.n) κ' k) :
    Tendsto (fun j => (S j).mean (centredPairSum e (S j).n · (κ' j)) - (S j).gramMap 1 0 0 k) atTop
      (𝓝 (-((cellVolume e)⁻¹ * ∫ r, k r))) := by
  have gram {κ'} (h : LocalLimit e _ κ' k) := (h.tendsto 0).add (H.tendsto_pairOverlap h 1 0 0)
  --> gram : ∀ {κ' : ℕ → Space → ℝ}, LocalLimit e (fun x => (S x).n) κ' ⇑k → Tendsto (fun x => κ' x 0 + ∫ (r : Space) in region e (S x).n, (S x).pairOverlap 1 0 0 r * κ' x r) atTop (𝓝 (k 0 + pairIntegral γ 1 0 0 k))
  simpa [State.mean_centredPairSum _ (h.periodic _) (h.continuous _), ← State.gram_wrap, State.gram,
      State.overlap_one, State.shiftDistSq] using
    ((gram h).sub ((h.tendsto_integral H.grows).const_mul (cellVolume e)⁻¹)).sub
      (gram (H.localLimit k))

/-- What a single electron adds to the product of two currents. The term with `shiftDistSq` removes
the square of its momentum, which need not converge, and leaves the derivatives of the kernel. -/
theorem tendsto_single (k : Kernel) (a b : Fin 3) :
    Tendsto (fun p => centralDiff p.1 a fun s => centralDiff p.1 b fun s' =>
        (S p.2).overlap 1 s s' * wrap e (S p.2).n k ((2⁻¹ : ℝ) • s + (-2⁻¹ : ℝ) • s') +
          k 0 / 2 * (S p.2).shiftDistSq 0 s s')
      doubleLimit (𝓝 (-∂[b] (∂[a] k) 0 / 4)) := by
  have point := (H.localLimit k).tendsto
  --> point : ∀ (x : Space), Tendsto (fun x_1 => wrap e (S x_1).n (⇑k) x) atTop (𝓝 (k x))
  obtain ⟨K, hK⟩ := H.kinetic
  -- The overlap falls short of 1 only by the square of the step. So in that part we may replace the
  -- kernel by its value at the origin.
  --> K : ℝ;  hK : ∀ᶠ (j : ℕ) in atTop, (S j).kinetic ≤ K
  have small (σ τ : ℝ) :=
    (tendsto_doubleLimit (c := 0) (fun h =>
          (point ((2⁻¹ : ℝ) • (σ * h) • axis a + (-2⁻¹ : ℝ) • (τ * h) • axis b)).sub_const (k 0))
        (tendsto_nhdsWithin_of_tendsto_nhds
          (Continuous.tendsto' (by fun_prop) _ _ (by simp)))).zero_mul_isBoundedUnder_le
        (g := fun p => (S p.2).shiftDistSq 0 ((σ * p.1) • axis a) ((τ * p.1) • axis b) / p.1 ^ 2) <|
      isBoundedUnder_of_eventually_le (a := 4 * (σ ^ 2 + τ ^ 2) * K) <| by
        --> σ τ : ℝ
        --> ⊢ ∀ᶠ (x : ℝ × ℕ) in doubleLimit, ((fun x => ‖x‖) ∘ fun p => (S p.2).shiftDistSq 0 ((σ * p.1) • axis a) ((τ * p.1) • axis b) / p.1 ^ 2) x ≤ 4 * (σ ^ 2 + τ ^ 2) * K
        filter_upwards [tendsto_step.eventually eventually_mem_nhdsWithin,
          tendsto_torus.eventually hK] with p (_ : 0 < p.1) hK
        --> p : ℝ × ℕ;  a✝ : 0 < p.1;  hK : (S p.2).kinetic ≤ K  ⊢ … p ≤ 4 * (σ ^ 2 + τ ^ 2) * K
        grw [Function.comp_apply, norm_div, State.norm_shiftDistSq_le, hK,
          norm_of_nonneg (sq_nonneg _)]
        --> ⊢ 4 * ((σ * p.1) ^ 2 + (τ * p.1) ^ 2) * K / p.1 ^ 2 ≤ 4 * (σ ^ 2 + τ ^ 2) * K
        exact le_of_eq (by field)
  --> small : ∀ (σ τ : ℝ), Tendsto (fun x => (wrap e (S x.2).n (⇑k) (2⁻¹ • (σ * x.1) • axis a + -2⁻¹ • (τ * x.1) • axis b) - k 0) * ((S x.2).shiftDistSq 0 ((σ * x.1) • axis a) ((τ * x.1) • axis b) / x.1 ^ 2)) doubleLimit (𝓝 0)
  have main := tendsto_doubleLimit
    (fun h => ((((point _).sub (point _)).const_smul _).sub
      (((point _).sub (point _)).const_smul _)).const_smul _)
    (tendsto_centralDiff_centralDiff k a b 2⁻¹ (-2⁻¹))
  --> main : Tendsto (fun p => (2 * p.1)⁻¹ • ((2 * p.1)⁻¹ • (wrap e (S p.2).n (⇑k) (2⁻¹ • p.1 • axis a + -2⁻¹ • p.1 • axis b) - wrap e (S p.2).n (⇑k) (2⁻¹ • p.1 • axis a + -2⁻¹ • -p.1 • axis b)) - (2 * p.1)⁻¹ • (wrap e (S p.2).n (⇑k) (2⁻¹ • -p.1 • axis a + -2⁻¹ • p.1 • axis b) - wrap e (S p.2).n (⇑k) (2⁻¹ • -p.1 • axis a + -2⁻¹ • -p.1 • axis b)))) doubleLimit (𝓝 (2⁻¹ * (-2⁻¹ * (∂[b] (∂[a] k)) 0)))
  convert main.sub ((((small 1 1).sub (small 1 (-1))).sub
    ((small (-1) 1).sub (small (-1) (-1)))).div_const 8) using 2
  --> x✝ : ℝ × ℕ  ⊢ (long)
  · simp only [centralDiff, State.overlap_one, one_mul, neg_one_mul, smul_eq_mul]
    ring
  --> ⊢ -(∂[b] (∂[a] k)) 0 / 4 = 2⁻¹ * (-2⁻¹ * (∂[b] (∂[a] k)) 0) - (0 - 0 - (0 - 0)) / 8
  · ring

/-- **The mean of a form** is at most its value for the pairs of the infinite system, plus the terms
of single electrons. These are a multiple of the kinetic energy, and a constant in the limit. -/
theorem exists_expect_le (hF : F.IsIsotropic κ) :
    ∃ own : ℝ × ℕ → ℝ,
      Tendsto own doubleLimit (𝓝 (F 0 0 + negLaplacian (negLaplacian (F 2)) 0 / 4)) ∧
      ∀ p, 0 < p.1 →
        (S p.2).expect p.1 F ≤ own p + 2 * κ * (S p.2).kinetic + F.value (pairIntegral γ) p.1 := by
  -- For a fixed step, the part of the pairs converges.
  have pair (k) := H.tendsto_pairOverlap (H.localLimit k)
  --> pair : ∀ (k : Kernel) (c : ℂ) (s s' : Space), Tendsto (fun j => ∫ (r : Space) in region e (S j).n, (S j).pairOverlap c s s' r * wrap e (S j).n (⇑k) r) atTop (𝓝 (pairIntegral γ c s s' k))
  have pairs (h) : Tendsto
      (fun j => F.value (fun c s s' k =>
        ∫ r in region e (S j).n, (S j).pairOverlap c s s' r * wrap e (S j).n k r) h)
      atTop (𝓝 (F.value (pairIntegral γ) h)) :=
    have step (k c s b) :=
      ((pair k c s (h • axis b)).sub (pair k c s (-h • axis b))).const_smul (2 * h)⁻¹
    ((pair ..).sub ((tendsto_finsetSum _ fun _ _ => step ..).const_mul 2)).sub <|
      tendsto_finsetSum _ fun _ _ =>
        tendsto_finsetSum _ fun _ _ => ((step ..).sub (step ..)).const_smul _
  refine ⟨_,
    (((((H.localLimit (F 0)).tendsto 0).comp tendsto_torus).sub (tendsto_finsetSum univ fun a _ =>
      tendsto_finsetSum univ fun b _ => H.tendsto_single (∂[a] (∂[b] (F 2))) a b)).add
      (tendsto_doubleLimit (fun h => tendsto_sub_nhds_zero_iff.2 (pairs h))
        tendsto_const_nhds)).trans_eq (congrArg _ ?_), fun ⟨h, j⟩ pos => ?_⟩
  --> ⊢ (F 0) 0 - ∑ c, ∑ c_1, -(∂[c_1] (∂[c] (∂[c] (∂[c_1] (F 2))))) 0 / 4 + 0 = (F 0) 0 + …
  · rw [show negLaplacian (negLaplacian (F 2)) = ∑ a, ∑ b, ∂[b] (∂[a] (∂[a] (∂[b] (F 2)))) from
      eq_of_symbol fun q => by simp [negLaplacian_eq, Fin.sum_univ_three]; /-> q : Space  ⊢ (long) -/ ring]
    --> ⊢ … = (F 0) 0 + (∑ a, ∑ b, ∂[b] (∂[a] (∂[a] (∂[b] (F 2))))) 0 / 4
    simp [neg_div, sum_div]
  --> x✝ : ℝ × ℕ;  h : ℝ;  j : ℕ;  pos : 0 < (h, j).1  ⊢ (long)
  dsimp only [Function.comp_apply] at pos ⊢
  --> pos : 0 < h  ⊢ (long)
  generalize S j = S, F.value (pairIntegral γ) h = limit
  -- One electron adds nothing to the mixed row, and at most its squared momentum to the last.
  --> H : Converges S✝ γ
  --> pair : ∀ (k : Kernel) (c : ℂ) (s s' : Space), Tendsto (fun j => ∫ (r : Space) in region e (S✝ j).n, (S✝ j).pairOverlap c s s' r * wrap e (S✝ j).n (⇑k) r) atTop (𝓝 (pairIntegral γ c s s' k))
  --> pairs : ∀ (h : ℝ), Tendsto (fun j => F.value (fun c s s' k => ∫ (r : Space) in region e (S✝ j).n, (S✝ j).pairOverlap c s s' r * wrap e (S✝ j).n (⇑k) r) h) atTop (𝓝 (F.value (pairIntegral γ) h))
  --> S : State e;  limit : ℝ
  --> ⊢ (S.expect h) F ≤ (wrap e S.n (⇑(F 0)) 0 - ∑ c, ∑ c_1, centralDiff h c fun s => centralDiff h c_1 fun s' => S.overlap 1 s s' * wrap e S.n (⇑(∂[c] (∂[c_1] (F 2)))) (2⁻¹ • s + -2⁻¹ • s') + (∂[c] (∂[c_1] (F 2))) 0 / 2 * S.shiftDistSq 0 s s') + (F.value (fun c s s' k => ∫ (r : Space) in region e S.n, S.pairOverlap c s s' r * wrap e S.n (⇑k) r) h - limit) + 2 * κ * S.kinetic + limit
  have mixed (a) : centralDiff h a (fun s =>
      S.overlap I 0 s * wrap e S.n (∂[a] (F 1)) ((2⁻¹ : ℝ) • 0 + (-2⁻¹ : ℝ) • s)) = 0 := by
    simp [centralDiff, S.overlap_neg, ← wrap_mirror, hF.even, -FunLike.coe_neg]
  have kinetic (a) : -(κ * S.momentum 0 a) ≤
      -∑ b, centralDiff h a fun s =>
        centralDiff h b fun s' => ∂[a] (∂[b] (F 2)) 0 / 2 * S.shiftDistSq 0 s s' := by
    have := hF.nonneg
    --> this : 0 ≤ κ
    have same (s) : S.shiftDistSq 0 s s = 0 := by simp [State.shiftDistSq]
    rw [neg_le_neg_iff,
      Fintype.sum_eq_single a fun b hb => by simp [centralDiff, hF.second, hb.symm]]
    --> ⊢ (centralDiff h a fun s => centralDiff h a fun s' => (∂[a] (∂[a] (F 2))) 0 / 2 * S.shiftDistSq 0 s s') ≤ κ * S.momentum 0 a
    simp only [centralDiff, hF.second, ite_true, same, smul_eq_mul]
    --> ⊢ (2 * h)⁻¹ * ((2 * h)⁻¹ * (-κ / 2 * 0 - -κ / 2 * S.shiftDistSq 0 (h • axis a) (-h • axis a)) - (2 * h)⁻¹ * (-κ / 2 * S.shiftDistSq 0 (-h • axis a) (h • axis a) - -κ / 2 * 0)) ≤ κ * S.momentum 0 a
    linear_combination (norm := exact le_of_eq (by field)) κ / (8 * h ^ 2) *
      (S.shiftDistSq_le 0 a h (-h) + S.shiftDistSq_le 0 a (-h) h)
  have linear (a) (f g : Space → ℝ) :
      centralDiff h a (fun s => f s + g s) = centralDiff h a f + centralDiff h a g := by
    simp only [centralDiff, smul_eq_mul]; /-> ⊢ (2 * h)⁻¹ * (f (h • axis a) + g (h • axis a) - (f (-h • axis a) + g (-h • axis a))) = (2 * h)⁻¹ * (f (h • axis a) - f (-h • axis a)) + (2 * h)⁻¹ * (g (h • axis a) - g (-h • axis a)) -/ ring
  have total := sum_le_sum fun a (_ : a ∈ univ) => kinetic a
  --> total : ∑ i, -(κ * S.momentum 0 i) ≤ ∑ i, -∑ b, centralDiff h i fun s => centralDiff h b fun s' => (∂[i] (∂[b] (F 2))) 0 / 2 * S.shiftDistSq 0 s s'
  simp only [sum_neg_distrib, ← mul_sum, S.sum_momentum] at total
  --> total : -(κ * (2 * S.kinetic)) ≤ -∑ x, ∑ b, centralDiff h x fun s => centralDiff h b fun s' => (∂[x] (∂[b] (F 2))) 0 / 2 * S.shiftDistSq 0 s s'
  simp only [S.expect_apply, Form.value, ← S.gram_wrap, State.gram, linear, mixed, sum_add_distrib]
  simp only [show S.overlap 1 0 0 = 1 by simp [S.overlap_one, State.shiftDistSq], smul_zero,
    add_zero, sum_const_zero]
  linarith

end Converges

end Jellium.Brake

end

end Jellium.Upper.Brake.Gram

section Jellium.Upper.Brake.Stein

/-!
# A three-body mean, bounded by two-body means

An oscillator is in a pure Gaussian state just if a combination of its position and its momentum
annihilates that state. A long density wave is nearly such an oscillator. So for two smoothed
densities `X` and `X'` we consider the *defect*

    ε = X + i X' + i μ dX/dt.

The norm of `ε Ψ` involves only two electrons, and can be made small. For any real function `A` of
the positions, integration by parts gives

    ⟨A X⟩ = (μ / 2) ⟨∑ᵢ ∇ᵢ A · ∇ᵢ X⟩ + Re ⟨A Ψ | ε Ψ⟩.

Without the defect this is Stein's identity for a Gaussian. It trades one factor of the density for
a derivative of the others. We take the test field `A = (1 + λ Δ) Δ X` of `Test.lean`, so that the
left side is the cubic term that we want, plus `λ ‖Δ X‖²`. By Schur's test and Young's inequality,
the last term is at most a multiple of `‖Δ X‖²`, which cancels, plus one of `‖ε Ψ‖²`. So the crude
bound on the local density multiplies only the small defect.

## Main statements

* `Converges.tendsto_defectNormSq`: the squared norm of the defect is the mean of a form.
* `Design.Covers.mean_sum_sq_le` bounds the mean of a squared force at the electrons.
-/

open MeasureTheory Filter Topology Finset Real Jellium.Math Jellium.Kick
open Complex (I)
open scoped Shortcuts RealInnerProductSpace

noncomputable section

namespace Jellium.Brake

variable {e : Fin 3 → Space} (S : State e) (μ : ℝ) (k l : Kernel) (h : ℝ) (a : Fin 3)
  (z : Config (S.M + 2))

theorem inner_I_mul (c : ℂ) : ⟪c, I * c⟫ = 0 := by simp; /-> ⊢ -(c.im * c.re) + c.re * c.im = 0 -/ ring

/-- The form for the squared modulus of the defect `(k + i l) ⋆ ρ + i μ k ⋆ dρ/dt`, apart from a
commutator. -/
def defectForm : Form :=
  ![k ⋆ mirror k + l ⋆ mirror l, μ • (l ⋆ mirror k), μ ^ 2 • (k ⋆ mirror k)]

namespace State

/-- The defect `(k + i l) ⋆ δρ + i μ k ⋆ dρ/dt`, applied to the state. Its current has the step
`h`. -/
def defect : ComplexField e S.n :=
  complexSMul (centredSum e S.n z (fieldAround e S.n k)) (S.Ψ z) +
    complexSMul (centredSum e S.n z (fieldAround e S.n l)) (I * S.Ψ z) +
    μ • ∑ a, S.current (∂[a] k) a h z

@[fun_prop]
theorem continuous_defect : Continuous (S.defect μ k l h) :=
  .fun_add (by fun_prop) (.fun_const_smul (by fun_prop) μ)

/-- The squared norm of the defect, per electron. -/
def defectNormSq : ℝ := (∫ z, ‖S.defect μ k l h z‖ ^ 2 ∂S.all) / (S.M + 2)

/-- Tested against a real field, the defect doesn't depend on the kernel `l`. So we are free to
choose that kernel to make its norm small. -/
theorem inner_defect (A : TorusField e S.n) :
    ⟪complexSMul A (S.Ψ z), S.defect μ k l h z⟫ =
      ⟪A, centredSum e S.n z (fieldAround e S.n k)⟫ * ‖S.Ψ z‖ ^ 2 +
        μ * ∑ a, ⟪complexSMul A (S.Ψ z), S.current (∂[a] k) a h z⟫ := by
  simp only [defect, inner_add_right, inner_complexSMul, inner_I_mul, mul_zero, add_zero,
    real_inner_self_eq_norm_sq, real_inner_smul_right, inner_sum]

variable {k l} in
/-- The defect's norm involves only two electrons. The last term is the commutator. -/
theorem defectNormSq_eq (hk : ∫ x, k x = 0) (hl : ∫ x, l x = 0) :
    S.defectNormSq μ k l h = S.expect h (defectForm μ k l) +
      2 * μ * ∑ a, S.testedCurrent (centredSum e S.n · (fieldAround e S.n k)) 1 (∂[a] k) a h := by
  have N : (S.M + 2 : ℝ) ≠ 0 := by positivity
  -- Expand the square into products of two densities, of a density and a current, and of two
  -- currents.
  have density {k : Kernel} (hk : ∫ x, k x = 0) :
      ∫ z, (‖centredSum e S.n z (fieldAround e S.n k)‖ * ‖S.Ψ z‖) ^ 2 ∂S.all =
        (S.M + 2) * S.gramMap 1 0 0 (k ⋆ mirror k) :=
    .trans (by simp [hop, centredSum_fieldAround _ hk, ← sum_complexSMul, norm_complexSMul])
      (S.integral_inner_hop 1 0 0 k k)
  have mixed (a) := (div_eq_iff N).1 (S.testedCurrent_centredSum I (∂[a] k) hl a h)
  --> mixed : ∀ (a : Fin 3), ∫ (z : Config (S.M + 2)), ⟪complexSMul ((fun x => centredSum e S.n x (fieldAround e S.n l)) z) (I * S.Ψ z), S.current (∂[a] k) a h z⟫ ∂S.all = (centralDiff h a fun x => (S.gramMap I 0 x) ((convolution l) (mirror (∂[a] k)))) * (↑S.M + 2)
  have once (a) : l ⋆ mirror (∂[a] k) = -∂[a] (l ⋆ mirror k) := by simp [along_convolution]
  have twice (a b) : ∂[a] k ⋆ mirror (∂[b] k) = -∂[a] (∂[b] (k ⋆ mirror k)) :=
    eq_of_symbol fun _ => by simp; /-> a b : Fin 3;  x✝ : Space  ⊢ I * ↑(x✝.ofLp a) * (symbol x✝) k * (I * ↑(x✝.ofLp b) * (starRingEnd ℂ) ((symbol x✝) k)) = I * ↑(x✝.ofLp a) * (I * ↑(x✝.ofLp b) * ((symbol x✝) k * (starRingEnd ℂ) ((symbol x✝) k))) -/ ring
  simp only [defectNormSq, defect, norm_add_sq_real, norm_complexSMul, norm_mul, Complex.norm_I,
    one_mul, inner_complexSMul, inner_I_mul, mul_zero, add_zero]
  --> ⊢ (∫ (z : Config (S.M + 2)), (‖centredSum e S.n z (fieldAround e S.n k)‖ * ‖S.Ψ z‖) ^ 2 + (‖centredSum e S.n z (fieldAround e S.n l)‖ * ‖S.Ψ z‖) ^ 2 + 2 * ⟪complexSMul (centredSum e S.n z (fieldAround e S.n k)) (S.Ψ z) + complexSMul (centredSum e S.n z (fieldAround e S.n l)) (I * S.Ψ z), μ • ∑ a, S.current (∂[a] k) a h z⟫ + ‖μ • ∑ a, S.current (∂[a] k) a h z‖ ^ 2 ∂S.all) / (↑S.M + 2) = …
  simp (disch := fun_prop) only [← real_inner_self_eq_norm_sq, inner_add_left, real_inner_smul_left,
    real_inner_smul_right, inner_sum, sum_inner, mean_add, mean_sum, integral_const_mul, density hk,
    density hl, mixed, integral_inner_current, once, twice]
  simp only [expect_apply, Form.value, defectForm, Matrix.cons_val, testedCurrent, one_mul,
    centralDiff, map_add, map_smul, map_neg, smul_eq_mul, Fin.sum_univ_three]
  generalize (2 * h)⁻¹ = t
  --> t : ℝ  ⊢ (long)
  field

end State

variable {k l} in
/-- The squared norm of the defect is the mean of its form, less a constant. That is the commutator
of the density with its rate of change, as in the f-sum rule. -/
theorem Converges.tendsto_defectNormSq {S : ℕ → State e} {γ : Dipole → Dipole → ℂ}
    (H : Converges S γ) (hk : ∫ x, k x = 0) (hl : ∫ x, l x = 0) :
    Tendsto (fun p => (S p.2).defectNormSq μ k l p.1 - (S p.2).expect p.1 (defectForm μ k l))
      doubleLimit (𝓝 (-μ * negLaplacian (k ⋆ mirror k) 0)) := by
  have rule (a) := ((isRegular_centredSum k).tendsto_stein (∂[a] k) a H.1).sub
    ((((H.localLimit (∂[a] k ⋆ mirror (∂[a] k))).tendsto 0).comp tendsto_torus).const_mul 2⁻¹)
  convert (tendsto_finsetSum univ fun a _ => rule a).const_mul (2 * μ) using 2
  --> x✝ : ℝ × ℕ  ⊢ (long)
  · simp only [State.defectNormSq_eq _ _ _ hk hl, add_sub_cancel_left, State.mean,
      inner_fieldAround, sub_self, integral_const_mul, State.normalised]
    congr! 2
    --> x✝ : Fin 3;  a✝ : x✝ ∈ univ  ⊢ (long)
    simp [field, -mirror_along]
  --> ⊢ -μ * … = 2 * μ * ∑ c, (0 - 2⁻¹ * ((convolution (∂[c] k)) (mirror (∂[c] k))) 0)
  · rw [show negLaplacian (k ⋆ mirror k) = ∑ a, ∂[a] k ⋆ mirror (∂[a] k) from
      eq_of_symbol fun _ => by simp [negLaplacian_eq, Fin.sum_univ_three]; /-> x✝ : Space  ⊢ (long) -/ ring]
    --> ⊢ -μ * (∑ a, (convolution (∂[a] k)) (mirror (∂[a] k))) 0 = …
    simp [← mul_sum, field]

namespace Design

variable (D : Design) (ρ : ℝ) (w : Kernel) (ev : Kernel → Space → ℝ)

/-! ### The squared force -/

/-- But for crowds, the operator `1 + λ Δ` is within `λ M / 2` of the convolution
`1 + λ (M / 2 - ρ G)`, where `ρ` is the mean density and `G` the window. This applies that
convolution to the kernel `w`. -/
def midrange : Kernel := (1 + D.gain * D.ceiling / 2) • w + -(D.gain * ρ) • (w ⋆ D.root ⋆ D.root)

theorem along_midrange : ∂[a] (D.midrange ρ w) = D.midrange ρ (∂[a] w) :=
  eq_of_symbol fun _ => by simp [midrange, mul_assoc]

/-- The pair potential in our bound on the squared force. It has the value in a uniform fluid, and
the contractions. -/
def potential (r : Space) : ℝ :=
  ρ * ev (w ⋆ D.root ⋆ mirror (w ⋆ D.root)) r + D.μ / 2 * ∑ a, D.contraction a w ev r

/-- The weight of the risk in our bound on the squared force. -/
def premium : ℝ := D.β * (D.C₂ * exp (-2)) ^ 2 + D.μ / 2 * ∑ a, D.contractionPremium a ev

@[fun_prop]
theorem continuous_contraction : Continuous (D.contraction a w (wrap e S.n ·)) := by
  unfold contraction; fun_prop

@[fun_prop]
theorem continuous_potential : Continuous (D.potential ρ w (wrap e S.n ·)) := by
  unfold potential; /-> ⊢ Continuous fun r => ρ * (fun x => wrap e S.n ⇑x) ((convolution ((convolution w) D.root)) (mirror ((convolution w) D.root))) r + D.μ / 2 * ∑ a, contraction a D w (fun x => wrap e S.n ⇑x) r -/ fun_prop

/-- The test field is `λ` times `centredField`, plus a convolution of `Δ X`. We move that
convolution to the defect. -/
theorem inner_test_defect (l' : Kernel) :
    ⟪complexSMul (D.test e S.n z w) (S.Ψ z), S.defect μ k l h z⟫ =
      1 * ⟪complexSMul (D.deltaField e S.n z w) (S.Ψ z),
          S.defect μ (D.midrange (cellVolume e)⁻¹ k) l' h z⟫ +
        D.gain * ⟪complexSMul (D.centredField e S.n z w) (S.Ψ z), S.defect μ k l h z⟫ := by
  have move (k x) : ⟪D.test e S.n z w, fieldAround e S.n k x⟫ =
      ⟪D.deltaField e S.n z w, fieldAround e S.n (D.midrange (cellVolume e)⁻¹ k) x⟫ +
        D.gain • ⟪D.centredField e S.n z w, fieldAround e S.n k x⟫ := by
    simp only [test, centredField, midrange, fieldAround_add, fieldAround_smul, inner_add_left,
      inner_sub_left, inner_add_right, real_inner_smul_left, real_inner_smul_right,
      inner_fluctuation, sum_inner, centredSum]
    rw [← integral_wrap_smul_fieldAround, ← integral_inner hasMean]
    simp only [real_inner_comm (fieldAround e S.n k x), real_inner_smul_right, inner_fieldAround,
      D.even, mul_comm _ (wrap e S.n _ _), smul_eq_mul]
    ring
  simp (disch := fun_prop) only [S.inner_defect, State.current, centralDiff, State.hop,
    real_inner_smul_right, inner_sub_right, inner_sum, inner_complexSMul, inner_centredSum, move,
    centredSum_add, centredSum_smul, along_midrange]
  simp only [smul_eq_mul, add_mul, mul_assoc, sum_add_distrib, ← mul_sum, Fin.sum_univ_three]
  ring

variable {D w} (hw : D.Covers w)
include hw

/-- The sum of the squared force over the electrons of one configuration. The third and fourth terms
are the two sides of Stein's identity, and the last will pay for the defect. -/
theorem Covers.sum_sq_le :
    ∑ i, ⟪centredSum e S.n z (fieldAround e S.n w), fieldAround e S.n D.root (z i).1⟫ ^ 2 ≤
      centredPairSum e S.n z (D.potential (cellVolume e)⁻¹ w (wrap e S.n ·)) +
        D.premium (wrap e S.n ·) * D.risk e S.n z +
        ⟪D.test e S.n z w, centredSum e S.n z (fieldAround e S.n w)⟫ -
        D.μ / 2 * ∑ a, ∑ i, ⟪D.testSlope e S.n z a (z i).1 w, fieldAround e S.n (∂[a] w) (z i).1⟫ -
        (D.α * ‖D.deltaField e S.n z w‖ ^ 2 + D.β * ‖D.centredField e S.n z w‖ ^ 2) := by
  have ⟨_, _, _, _⟩ := D.weights
  -- The sum is its value in a uniform fluid, plus the cubic term.
  --> left✝² : 0 ≤ D.μ;  left✝¹ : 0 < D.α;  left✝ : 0 < D.β;  right✝ : 0 < D.γ ∧ 0 ≤ D.C₁ ∧ 0 ≤ D.C₂
  have uniform := integral_centredSum_sq (e := e) (B := fun _ => (1 : ℝ)) (κ := fun _ => 1) z
    (w ⋆ D.root) S.card (by simp) fun _ _ => rfl
  --> uniform : ∫ (y : Space) in region e S.n, ‖centredSum e S.n z fun x => wrap e S.n (⇑((convolution w) D.root)) (x - y) • 1‖ ^ 2 = centredPairSum e S.n z fun r => 1 * wrap e S.n (⇑((convolution ((convolution w) D.root)) (mirror ((convolution w) D.root)))) r
  have cubic : ⟪D.deltaField e S.n z w, centredSum e S.n z (fieldAround e S.n w)⟫ = _ - _ :=
    inner_fluctuation ..
  grw [hw.norm_centredField_le, hw.sum_testSlope_le _ _ S.card, test, inner_add_left,
    real_inner_smul_left, fluctuation_symm, ← deltaField, real_inner_self_eq_norm_sq, cubic]
  unfold potential premium gain
  simp (disch := fun_prop) only [Fin.sum_univ_three, centredPairSum_add, centredPairSum_const_mul,
    inner_centredSum_fieldAround, D.even, smul_eq_mul, mul_one, one_mul, norm_eq_abs, sq_abs,
    ← sq] at uniform ⊢
  --> uniform : ∫ (y : Space) in region e S.n, (centredSum e S.n z fun x => …) ^ 2 = centredPairSum e S.n z fun r => …
  --> ⊢ (long)
  rw [uniform]
  exact le_of_eq (by ring)

/-- **The mean of the squared force at the electrons** is at most a sum over pairs, plus the risk of
crowds and the squared norms of two defects. The last term is the error of the finite step, and
tends to zero by `tendsto_stein`. -/
theorem Covers.mean_sum_sq_le (l l' : Kernel) :
    (S.mean fun z =>
        ∑ i, ⟪centredSum e S.n z (fieldAround e S.n w), fieldAround e S.n D.root (z i).1⟫ ^ 2) ≤
      S.mean (centredPairSum e S.n · (D.potential (cellVolume e)⁻¹ w (wrap e S.n ·))) +
        D.premium (wrap e S.n ·) * S.mean (D.risk e S.n) +
        1 / (4 * D.α) * S.defectNormSq D.μ (D.midrange (cellVolume e)⁻¹ w) l' h +
        D.gain ^ 2 / (4 * D.β) * S.defectNormSq D.μ w l h -
        D.μ * ∑ a, (S.testedCurrent (D.test e S.n · w) 1 (∂[a] w) a h +
          2⁻¹ * S.mean fun z =>
            ∑ i, ⟪D.testSlope e S.n z a (z i).1 w, fieldAround e S.n (∂[a] w) (z i).1⟫) := by
  have ⟨_, α, β, _⟩ := D.weights
  --> left✝ : 0 ≤ D.μ;  α : 0 < D.α;  β : 0 < D.β;  right✝ : 0 < D.γ ∧ 0 ≤ D.C₁ ∧ 0 ≤ D.C₂
  simp only [State.mean, State.defectNormSq, State.testedCurrent, mul_div, ← add_div, ← sum_div,
    ← sub_div]
  gcongr
  simp (disch := fun_prop) only [Fin.sum_univ_three, ← integral_const_mul, ← mean_add, ← mean_sub]
  -- This holds for each configuration, by Young's inequality for the two parts of the test field.
  refine mean_mono fun z => ?_
  --> z : Config (S.M + 2)  ⊢ (long)
  have split := (D.inner_test_defect S D.μ w l h z w l').trans_le
    (add_le_add (young α ..) (young β ..))
  --> split : ⟪complexSMul (test e S.n z D w) (S.Ψ z), S.defect D.μ w l h z⟫ ≤ D.α * ‖complexSMul (deltaField e S.n z D w) (S.Ψ z)‖ ^ 2 + 1 ^ 2 / (4 * D.α) * ‖S.defect D.μ (D.midrange (cellVolume e)⁻¹ w) l' h z‖ ^ 2 + (D.β * ‖complexSMul (centredField e S.n z D w) (S.Ψ z)‖ ^ 2 + D.gain ^ 2 / (4 * D.β) * ‖S.defect D.μ w l h z‖ ^ 2)
  --> ⊢ (long)
  grw [hw.sum_sq_le]
  simp only [S.inner_defect, norm_complexSMul, Fin.sum_univ_three, one_mul] at split ⊢
  --> split : ⟪test e S.n z D w, centredSum e S.n z (fieldAround e S.n w)⟫ * ‖S.Ψ z‖ ^ 2 + D.μ * (⟪…, S.current (∂[0] w) 0 h z⟫ + ⟪complexSMul (test e S.n z D w) (S.Ψ z), S.current (∂[1] w) 1 h z⟫ + ⟪complexSMul (test e S.n z D w) (S.Ψ z), S.current (∂[2] w) 2 h z⟫) ≤ D.α * (‖deltaField e S.n z D w‖ * ‖S.Ψ z‖) ^ 2 + … + (D.β * (‖centredField e S.n z D w‖ * ‖S.Ψ z‖) ^ 2 + …)
  --> ⊢ (long)
  linear_combination split

end Design

end Jellium.Brake

end

end Jellium.Upper.Brake.Stein

section Jellium.Upper.Brake.Phase

/-!
# The brake

The brake is a pair phase `exp (i Σ u (xᵢ - xⱼ))` that acts last, and so leaves the Coulomb energy
alone. It adds its force `f` to the momentum of each electron. So the kinetic energy changes by the
product of `f` and the current, which can be negative, and by half the sum of `f²` over the
electrons. The first term involves two electrons, and `Stein.lean` bounds the second by terms that
do.

We write `u = v ⋆ g`, where `g` is the root of the window for Schur's test.

## Main statements

* `State.torusKinetic_phased` is the exact kinetic energy.
* `Design.form` is the quadratic form, in the density and its rate of change, that bounds both
  terms.
* `Converges.eventually_phased_le` is the bound in the infinite system, for any state.
-/

open MeasureTheory Filter Topology Finset Real Jellium.Math Jellium.Kick
open Complex (I)
open scoped Shortcuts RealInnerProductSpace

noncomputable section

namespace Jellium.Brake

variable {e : Fin 3 → Space} {u : Kernel}

namespace State

variable (S : State e) (even : mirror u = u) (i : Fin (S.M + 2)) (a : Fin 3)

variable (u) in
/-- The wave function after the pair phase `u`. -/
def phased : Config (S.M + 2) → ℂ := kicked (fun _ _ => wrap e S.n u) S.Ψ

include even

theorem isTorusJastrow : IsTorusJastrow e S.n fun _ _ => wrap e S.n u :=
  ⟨⟨fun _ _ => contDiff_wrap u, fun _ _ r => by rw [← wrap_mirror, even], fun _ _ => rfl⟩,
    fun _ _ => periodic_wrap u⟩

theorem isFermionic_phased : IsFermionic S.up (S.phased u) :=
  (S.isTorusJastrow even).isFermionic_kicked S.fermionic

/-- The gradient of the phase is the force of all the other electrons. -/
theorem hasPartial_phase :
    HasPartial i a (jastrowPhase fun _ _ => wrap e S.n u)
      fun z => -localDensity e S.n z (∂[a] u) (z i).1 := fun t z => by
  --> ⊢ HasDerivAt (fun t => jastrowPhase (fun x x_1 => wrap e S.n ⇑u) (displace z i (t • axis a))) ((fun z => -localDensity e S.n z (∂[a] u) (z i).1) (displace z i (t • axis a))) t
  have place (j) : HasDerivAt (fun t : ℝ => (displace z i (t • axis a) j).1)
      ((if j = i then (1 : ℝ) else 0) • axis a) t := by
    split_ifs with h
    --> h : j = i  ⊢ HasDerivAt (fun t => (displace z i (t • axis a) j).1) (1 • axis a) t
    · simpa [h] using (hasDerivAt_id' t).smul_const (axis a)
    --> h : ¬j = i  ⊢ HasDerivAt (fun t => (displace z i (t • axis a) j).1) (0 • axis a) t
    · simpa [h] using hasDerivAt_const t _
  have odd (x y) : wrap e S.n (∂[a] u) (x - y) = -wrap e S.n (∂[a] u) (y - x) := by
    rw [← neg_sub, ← wrap_mirror, mirror_along, even, wrap_neg]
  refine ((HasDerivAt.fun_sum fun j _ => .fun_sum fun k _ =>
    hasDerivAt_wrap u
      (((place k).fun_sub (place j)).congr_deriv (sub_smul ..).symm)).div_const 2).congr_deriv ?_
  --> ⊢ (∑ i_1, ∑ i_2, ((if i_2 = i then 1 else 0) - if i_1 = i then 1 else 0) * wrap e S.n (⇑(∂[a] u)) ((displace z i (t • axis a) i_2).1 - (displace z i (t • axis a) i_1).1)) / 2 = … (displace z i (t • axis a))
  generalize displace z i (t • axis a) = z
  --> place : ∀ (j : Fin (S.M + 2)), HasDerivAt (fun t => (displace z✝ i (t • axis a) j).1) ((if j = i then 1 else 0) • axis a) t
  --> ⊢ (∑ i_1, ∑ i_2, … * wrap e S.n (⇑(∂[a] u)) ((z i_2).1 - (z i_1).1)) / 2 = … z
  simp only [sub_mul, ite_mul, one_mul, zero_mul, sum_sub_distrib, sum_ite_irrel, sum_const_zero,
    Fintype.sum_ite_eq', odd (z i).1, sum_neg_distrib, localDensity]
  --> ⊢ (-∑ x, wrap e S.n (⇑(∂[a] u)) ((z x).1 - (z i).1) - ∑ x, wrap e S.n (⇑(∂[a] u)) ((z x).1 - (z i).1)) / 2 = -∑ x, wrap e S.n (⇑(∂[a] u)) ((z x).1 - (z i).1)
  ring

/-- **The kinetic energy after a pair phase** has two new terms: half the squared force, and the
product of the force and the current. -/
theorem torusKinetic_phased :
    torusKinetic e S.n (S.phased u) =
      S.kinetic + ∑ a, (2⁻¹ * S.mean (fun z => ∑ i, localDensity e S.n z (∂[a] u) (z i).1 ^ 2) -
        (∑ i, ∫ z, localDensity e S.n z (∂[a] u) (z i).1 *
          ⟪I * S.Ψ z, partialDeriv S.Ψ i a z⟫ ∂S.all) / (S.M + 2)) := by
  -- The phase adds its gradient to each momentum.
  have slope (i a z) : ‖partialDeriv (S.phased u) i a z‖ =
      ‖localDensity e S.n z (∂[a] u) (z i).1 • (I * S.Ψ z) - partialDeriv S.Ψ i a z‖ := by
    have h := (hasPartial_partialDeriv (S.isFermionic_phased even) i a 0 z).unique
      (((S.hasPartial_phase even i a 0 z).ofReal_comp.mul_const I).cexp.mul (S.hasPartial i a 0 z))
    --> h : partialDeriv (phased u S) i a (displace z i (0 • axis a)) = Complex.exp (↑(jastrowPhase (fun x x_1 => wrap e S.n ⇑u) (displace z i (0 • axis a))) * I) * (↑((fun z => -localDensity e S.n z (∂[a] u) (z i).1) (displace z i (0 • axis a))) * I) * S.Ψ (displace z i (0 • axis a)) + Complex.exp (↑(jastrowPhase (fun x x_1 => wrap e S.n ⇑u) (displace z i (0 • axis a))) * I) * partialDeriv S.Ψ i a (displace z i (0 • axis a))
    simp only [zero_smul, displace_zero, mul_assoc, ← mul_add] at h
    --> h : partialDeriv (phased u S) i a z = Complex.exp (↑(jastrowPhase (fun x x_1 => wrap e S.n ⇑u) z) * I) * (↑(-…) * (I * S.Ψ z) + partialDeriv S.Ψ i a z)
    simp [h, neg_add_eq_sub, norm_sub_rev]
  -- Expand the square, and sum over the electrons.
  have total := sum_congr rfl fun i (_ : i ∈ univ) =>
    sum_partialDeriv_sq (e := e) (n := S.n) (S.isFermionic_phased even) i
  --> total : ∑ i, ∑ a, ∫ (z : Fin (S.M + 1 + 1) → Electron), ‖partialDeriv (phased u S) i a z‖ ^ 2 ∂configMeasure (region e S.n) = ∑ i, 2 * torusKinetic e S.n (phased u S)
  simp (disch := fun_prop) only [slope, norm_sub_sq_real, mean_add, mean_sub, real_inner_smul_left,
    norm_smul, norm_mul, Complex.norm_I, one_mul, mul_pow, norm_eq_abs, sq_abs, integral_const_mul,
    sum_add_distrib, sum_partialDeriv_sq S.fermionic, mean, sum_mul, mean_sum] at total ⊢
  --> total : ∑ x, ∑ x_1, (∫ (x_2 : Fin (S.M + 1 + 1) → Electron), localDensity e S.n x_2 (∂[x_1] u) (x_2 x).1 ^ 2 * ‖S.Ψ x_2‖ ^ 2 ∂configMeasure (region e S.n) - 2 * ∫ (a : Fin (S.M + 1 + 1) → Electron), localDensity e S.n a (∂[x_1] u) (a x).1 * ⟪I * S.Ψ a, partialDeriv S.Ψ x x_1 a⟫ ∂configMeasure (region e S.n)) + ∑ x, 2 * torusKinetic e S.n S.Ψ = …
  --> ⊢ torusKinetic e S.n (phased u S) = S.kinetic + ∑ x, (2⁻¹ * ((∑ i, ∫ (x_1 : Config (S.M + 2)), localDensity e S.n x_1 (∂[x] u) (x_1 i).1 ^ 2 * ‖S.Ψ x_1‖ ^ 2 ∂S.all) / (↑S.M + 2)) - (∑ i, ∫ (z : Config (S.M + 2)), localDensity e S.n z (∂[x] u) (z i).1 * ⟪I * S.Ψ z, partialDeriv S.Ψ i x z⟫ ∂S.all) / (↑S.M + 2))
  rw [sum_comm] at total
  --> total : ∑ y, ∑ x, (∫ (x_1 : Fin (S.M + 1 + 1) → Electron), localDensity e S.n x_1 (∂[y] u) (x_1 x).1 ^ 2 * ‖S.Ψ x_1‖ ^ 2 ∂configMeasure (region e S.n) - 2 * ∫ (a : Fin (S.M + 1 + 1) → Electron), localDensity e S.n a (∂[y] u) (a x).1 * ⟪I * S.Ψ a, partialDeriv S.Ψ x y a⟫ ∂configMeasure (region e S.n)) + ∑ x, 2 * torusKinetic e S.n S.Ψ = …
  simp only [sum_sub_distrib, ← mul_sum, ← sum_div, sum_const, card_fin, nsmul_eq_mul,
    kinetic] at total ⊢
  --> total : ∑ x, ∑ x_1, ∫ (x_2 : Fin (S.M + 1 + 1) → Electron), localDensity e S.n x_2 (∂[x] u) (x_2 x_1).1 ^ 2 * ‖S.Ψ x_2‖ ^ 2 ∂configMeasure (region e S.n) - 2 * ∑ i, ∑ i_1, ∫ (a : Fin (S.M + 1 + 1) → Electron), localDensity e S.n a (∂[i] u) (a i_1).1 * ⟪I * S.Ψ a, partialDeriv S.Ψ i_1 i a⟫ ∂configMeasure (region e S.n) + 2 * (↑(S.M + 1 + 1) * torusKinetic e S.n S.Ψ) = 2 * (↑(S.M + 1 + 1) * torusKinetic e S.n (phased u S))
  --> ⊢ torusKinetic e S.n (phased u S) = torusKinetic e S.n S.Ψ + (2⁻¹ * ((∑ i, ∑ i_1, ∫ (x : Config (S.M + 2)), localDensity e S.n x (∂[i] u) (x i_1).1 ^ 2 * ‖S.Ψ x‖ ^ 2 ∂S.all) / (↑S.M + 2)) - (∑ i, ∑ i_1, ∫ (z : Config (S.M + 2)), localDensity e S.n z (∂[i] u) (z i_1).1 * ⟪I * S.Ψ z, partialDeriv S.Ψ i_1 i z⟫ ∂S.all) / (↑S.M + 2))
  push_cast at total
  --> total : … + 2 * ((↑S.M + 1 + 1) * torusKinetic e S.n S.Ψ) = 2 * ((↑S.M + 1 + 1) * torusKinetic e S.n (phased u S))
  linear_combination (norm := field) -total / (2 * (S.M + 2))

/-- The kinetic energy is convex in the strength of the phase. So a part of the brake gains at least
that part of what the whole one gains. -/
theorem torusKinetic_phased_smul {c : ℝ} (hc : c ∈ Set.Icc 0 1) :
    torusKinetic e S.n (S.phased (c • u)) ≤
      (1 - c) * S.kinetic + c * torusKinetic e S.n (S.phased u) := by
  have pos (a) : 0 ≤ S.mean fun z => ∑ i, localDensity e S.n z (∂[a] u) (z i).1 ^ 2 := by
    unfold mean; /-> ⊢ 0 ≤ (∫ (z : Config (S.M + 2)), (fun z => …) z * ‖S.Ψ z‖ ^ 2 ∂S.all) / (↑S.M + 2) -/ positivity
  rw [S.torusKinetic_phased even, S.torusKinetic_phased (by simp [even])]
  simp only [map_smul, localDensity_smul, mul_pow, mean, ← mul_sum, mul_assoc, integral_const_mul,
    Fin.sum_univ_three] at pos ⊢
  --> pos : ∀ (a : Fin 3), 0 ≤ (∫ (z : Config (S.M + 2)), (∑ i, …) * ‖S.Ψ z‖ ^ 2 ∂S.all) / (↑S.M + 2)
  --> ⊢ (long)
  obtain ⟨_, _⟩ := hc.imp_right sub_nonneg.2
  --> left✝ : 0 ≤ c;  right✝ : 0 ≤ 1 - c  ⊢ (long)
  linear_combination c * (1 - c) / 2 * (pos 0 + pos 1 + pos 2)

end State

namespace Design

variable (D : Design) (ρ : ℝ) (v l P : Kernel)

/-! ### The bound -/

/-- The form that bounds the cost of the phase `v ⋆ D.root`, at the mean density `ρ`. Its first term
has the product of the force and the current, and the sum `P` of the potentials for the three
components of the force. The others are their defects, in which the kernel `l` is arbitrary. -/
def form : Form :=
  (2⁻¹ : ℝ) • (![P, v ⋆ D.root, 0] +
    ∑ c, ((1 / (4 * D.α)) • defectForm D.μ (∂[c] (D.midrange ρ v)) (∂[c] (D.midrange ρ l)) +
      (D.gain ^ 2 / (4 * D.β)) • defectForm D.μ (∂[c] v) (∂[c] l)))

/-- The bound on the new kinetic energy, if the old one is at most `t`, the form's value for pairs
at most `b`, and the risk at most `R`. The last bracket has the single electrons, the background and
the commutator. -/
def bound (F : Form) (κ t b R : ℝ) : ℝ := (1 + 2 * κ) * t + b + 3 / 2 * D.premium (⇑·) * R +
  (F 0 0 - ρ * (∫ r, F 0 r) + negLaplacian (negLaplacian (F 2)) 0 / 4 - negLaplacian (F 2) 0 / D.μ)

/-- `F` is the form for the phase `v ⋆ D.root`, and the crude bounds hold for its force. -/
structure Admits (F : Form) (κ : ℝ) : Prop extends F.IsIsotropic κ where
  symmetric : mirror v = v
  covers : ∀ c, D.Covers (∂[c] v)
  form : ∃ l P : Kernel, F = D.form ρ v l P ∧ ⇑P = fun r => ∑ c, D.potential ρ (∂[c] v) (⇑·) r

theorem premium_nonneg (S : State e) : 0 ≤ D.premium (wrap e S.n ·) := by
  have ⟨⟨_, _⟩, _, _, _, _, _⟩ := And.intro D.pos D.weights
  --> left✝⁴ : 0 < D.ceiling;  right✝¹ : 0 < D.rate;  left✝³ : 0 ≤ D.μ;  left✝² : 0 < D.α;  left✝¹ : 0 < D.β
  --> left✝ : 0 < D.γ;  right✝ : 0 ≤ D.C₁ ∧ 0 ≤ D.C₂
  refine add_nonneg (by positivity) (mul_nonneg (by positivity) (sum_nonneg fun a _ => ?_))
  --> a : Fin 3;  x✝ : a ∈ univ  ⊢ 0 ≤ contractionPremium a D fun x => wrap e S.n ⇑x
  have := wrap_nonneg (e := e) (n := S.n) (D.nonneg · |>.1) 0
  --> this : 0 ≤ wrap e S.n (⇑((convolution D.root) D.root)) 0
  have size := real_inner_self_nonneg (x := fieldAround e S.n (∂[a] D.root) 0)
  --> size : 0 ≤ ⟪fieldAround e S.n (∂[a] D.root) 0, fieldAround e S.n (∂[a] D.root) 0⟫
  rw [inner_fieldAround, sub_self] at size
  --> size : 0 ≤ wrap e S.n (⇑((convolution (∂[a] D.root)) (mirror (∂[a] D.root)))) 0
  unfold contractionPremium gain
  --> ⊢ 0 ≤ (D.α + D.β * (D.ceiling / 2) ^ 2 + 3 * (D.μ / 2) * D.γ) * D.C₁ ^ 2 / (2 * D.ceiling) * ((fun x => wrap e S.n ⇑x) ((convolution (∂[a] D.root)) (mirror (∂[a] D.root))) 0 + 4 * (fun x => wrap e S.n ⇑x) ((convolution D.root) D.root) 0)
  positivity

end Design

namespace Converges

variable {S : ℕ → State e} {γ : Dipole → Dipole → ℂ} (H : Converges S γ) (D : Design) {v : Kernel}
  {F : Form} {κ t b R T : ℝ}
include H

/-- The pair potential converges, since it is a polynomial in wrapped kernels. -/
theorem localLimit_potential (ρ : ℝ) (w : Kernel) :
    LocalLimit e (S · |>.n)
      (fun j => D.potential ρ w (wrap e (S j).n ·)) (D.potential ρ w (⇑·)) := by
  have kernel := H.localLimit
  --> kernel : ∀ (k : Kernel), LocalLimit e (fun x => (S x).n) (fun j => wrap e (S j).n ⇑k) ⇑k
  have product (k l) := ((kernel k).bounded H.grows).mul (kernel l)
  --> product : ∀ (k l : Kernel), DominatedLimit e (fun x => (S x).n) (fun j => wrap e ((fun x => (S x).n) j) falloff) (fun j x => wrap e (S j).n (⇑k) x * wrap e (S j).n (⇑l) x) fun x => k x * l x
  have scaled (k l) := (DominatedLimit.const ((kernel k).tendsto 0)).mul (kernel l)
  --> scaled : ∀ (k l : Kernel), DominatedLimit e (fun x => (S x).n) (fun j => wrap e ((fun x => (S x).n) j) falloff) (fun j x => wrap e (S j).n (⇑k) 0 * wrap e (S j).n (⇑l) x) fun x => k 0 * l x
  have const (c : ℝ) :=
    DominatedLimit.const (e := e) (n := (S · |>.n)) (tendsto_const_nhds (x := c))
  --> const : ∀ (c : ℝ), BoundedLimit e (fun x => (S x).n) (fun j x => c) fun x => c
  have along (a) :
      LocalLimit e _ (fun j => D.contraction a w (wrap e (S j).n ·)) (D.contraction a w (⇑·)) :=
    (((product ..).add (scaled ..)).add
      (.mul (.const (((((kernel _).tendsto 0).const_mul _).pow 2).div_const _)) (kernel _))).add
      ((const _).mul (((scaled ..).add (scaled ..)).add ((const _).mul (product ..))))
  --> along : ∀ (a : Fin 3), LocalLimit e (fun x => (S x).n) (fun j => Design.contraction a D w fun x => wrap e (S j).n ⇑x) (Design.contraction a D w fun x => ⇑x)
  unfold Design.potential
  --> ⊢ LocalLimit e (fun x => (S x).n) (fun j r => ρ * (fun x => wrap e (S j).n ⇑x) ((convolution ((convolution w) D.root)) (mirror ((convolution w) D.root))) r + D.μ / 2 * ∑ a, Design.contraction a D w (fun x => wrap e (S j).n ⇑x) r) fun r => ρ * (fun x => ⇑x) ((convolution ((convolution w) D.root)) (mirror ((convolution w) D.root))) r + D.μ / 2 * ∑ a, Design.contraction a D w (fun x => ⇑x) r
  simp only [Fin.sum_univ_three]
  --> ⊢ LocalLimit e (fun x => (S x).n) (fun j r => ρ * wrap e (S j).n (⇑…) r + D.μ / 2 * (Design.contraction 0 D w (fun x => wrap e (S j).n ⇑x) r + Design.contraction 1 D w (fun x => wrap e (S j).n ⇑x) r + Design.contraction 2 D w (fun x => wrap e (S j).n ⇑x) r)) fun r => ρ * … r + D.μ / 2 * (Design.contraction 0 D w (fun x => ⇑x) r + Design.contraction 1 D w (fun x => ⇑x) r + Design.contraction 2 D w (fun x => ⇑x) r)
  exact ((const _).mul (kernel _)).add ((const _).mul (((along 0).add (along 1)).add (along 2)))

theorem tendsto_premium :
    Tendsto (fun j => D.premium (wrap e (S j).n ·)) atTop (𝓝 (D.premium (⇑·))) :=
  have point (k) := (H.localLimit k).tendsto 0
  .const_add _ <| .const_mul _ <|
    tendsto_finsetSum _ fun _ _ => .const_mul _ ((point _).add ((point _).const_mul _))

variable {D} (h : D.Admits (cellVolume e)⁻¹ v F κ)
include h

/-- On each torus, the brake costs at most the mean of its form, plus the risk, and a rest that
tends to a constant. -/
theorem exists_phased_le :
    ∃ rest : ℝ × ℕ → ℝ,
      Tendsto rest doubleLimit (𝓝 (-((cellVolume e)⁻¹ * ∫ r, F 0 r) - negLaplacian (F 2) 0 / D.μ)) ∧
      ∀ p,
        letI S := S p.2
        torusKinetic e S.n (S.phased (v ⋆ D.root)) ≤
          S.kinetic + S.expect p.1 F +
            3 / 2 * D.premium (wrap e S.n ·) * S.mean (D.risk e S.n) + rest p := by
  obtain ⟨l, P, rfl, hP⟩ := h.form
  --> l P : Kernel;  hP : ⇑P = fun r => ∑ c, D.potential (cellVolume e)⁻¹ (∂[c] v) (fun x => ⇑x) r
  --> h : D.Admits (cellVolume e)⁻¹ v (D.form (cellVolume e)⁻¹ v l P) κ
  --> ⊢ ∃ rest, Tendsto rest doubleLimit (𝓝 (-((cellVolume e)⁻¹ * ∫ (r : Space), (D.form (cellVolume e)⁻¹ v l P 0) r) - (negLaplacian (D.form (cellVolume e)⁻¹ v l P 2)) 0 / D.μ)) ∧ ∀ (p : ℝ × ℕ), … ≤ ((S p.2).kinetic + ((S p.2).expect p.1) (D.form (cellVolume e)⁻¹ v l P) + …) + rest p
  set ρ := (cellVolume e)⁻¹
  -- The rest has two constants, and the errors of wrapping and of the finite differences.
  --> ⊢ ∃ rest, Tendsto rest doubleLimit (𝓝 (-(ρ * ∫ (r : Space), (D.form ρ v l P 0) r) - (negLaplacian (D.form ρ v l P 2)) 0 / D.μ)) ∧ ∀ (p : ℝ × ℕ), … ≤ ((S p.2).kinetic + ((S p.2).expect p.1) (D.form ρ v l P) + …) + rest p
  have each (c) := H.localLimit_potential D ρ (∂[c] v)
  --> each : ∀ (c : Fin 3), LocalLimit e (fun x => (S x).n) (fun j => D.potential ρ (∂[c] v) fun x => wrap e (S j).n ⇑x) (D.potential ρ (∂[c] v) fun x => ⇑x)
  simp only [Fin.sum_univ_three] at hP
  --> hP : ⇑P = fun r => D.potential ρ (∂[0] v) (fun x => ⇑x) r + D.potential ρ (∂[1] v) (fun x => ⇑x) r + D.potential ρ (∂[2] v) (fun x => ⇑x) r
  have pairs := (H.tendsto_centredPairSum (k := P) (hP ▸ ((each 0).add (each 1)).add (each 2))).comp
    tendsto_torus
  --> pairs : Tendsto ((fun j => ((S j).mean fun x => centredPairSum e (S j).n x fun x => D.potential ρ (∂[0] v) (fun x => wrap e (S j).n ⇑x) x + D.potential ρ (∂[1] v) (fun x => wrap e (S j).n ⇑x) x + D.potential ρ (∂[2] v) (fun x => wrap e (S j).n ⇑x) x) - ((S j).gramMap 1 0 0) P) ∘ Prod.snd) doubleLimit (𝓝 (-((cellVolume e)⁻¹ * ∫ (r : Space), P r)))
  have impure (v l c) := H.tendsto_defectNormSq D.μ (integral_along v c) (integral_along l c)
  --> impure : ∀ (v l : Kernel) (c : Fin 3), Tendsto (fun p => (S p.2).defectNormSq D.μ (∂[c] v) (∂[c] l) p.1 - ((S p.2).expect p.1) (defectForm D.μ (∂[c] v) (∂[c] l))) doubleLimit (𝓝 (-D.μ * (negLaplacian ((convolution (∂[c] v)) (mirror (∂[c] v)))) 0))
  have stein (c) := tendsto_finsetSum univ fun a _ =>
    (D.isRegular_test (∂[c] v)).tendsto_stein (∂[a] (∂[c] v)) a H.1
  --> stein : ∀ (c : Fin 3), Tendsto (fun b => ∑ c_1, ((S b.2).testedCurrent (fun z => Design.test e (S b.2).n z D (∂[c] v)) 1 (∂[c_1] (∂[c] v)) c_1 b.1 + 2⁻¹ * (S b.2).mean fun z => ∑ i, ⟪Design.testSlope e (S b.2).n z c_1 (z i).1 D (∂[c] v), fieldAround e (S b.2).n (∂[c_1] (∂[c] v)) (z i).1⟫)) doubleLimit (𝓝 (∑ c, 0))
  have slope (c) :=
    (isRegular_centredSum (∂[c] v)).tendsto_testedCurrent D.root c H.1 Complex.norm_I
  --> slope : ∀ (c : Fin 3), Tendsto (fun p => (S p.2).testedCurrent (fun z => centredSum e (S p.2).n z (fieldAround e (S p.2).n (∂[c] v))) I D.root c p.1 - (∑ i, (S p.2).singleSlope (fun z => centredSum e (S p.2).n z (fieldAround e (S p.2).n (∂[c] v))) I D.root c i 0) / (↑(S p.2).M + 2)) doubleLimit (𝓝 0)
  refine ⟨_, ((pairs.add (tendsto_finsetSum univ fun c _ =>
    ((((impure (D.midrange ρ v) (D.midrange ρ l) c).const_mul (1 / (4 * D.α))).add
      ((impure v l c).const_mul (D.gain ^ 2 / (4 * D.β)))).sub ((stein c).const_mul D.μ)).add
      ((slope c).const_mul 2))).const_mul 2⁻¹).trans_eq (congrArg _ ?_), fun ⟨step, j⟩ => ?_⟩
  --> ⊢ 2⁻¹ * (-((cellVolume e)⁻¹ * ∫ (r : Space), P r) + ∑ c, (1 / (4 * D.α) * (-D.μ * (negLaplacian ((convolution (∂[c] (D.midrange ρ v))) (mirror (∂[c] (D.midrange ρ v))))) 0) + D.gain ^ 2 / (4 * D.β) * (-D.μ * (negLaplacian ((convolution (∂[c] v)) (mirror (∂[c] v)))) 0) - D.μ * ∑ c, 0 + 2 * 0)) = … - …
  · rw [show ∫ r, D.form ρ v l P 0 r = 2⁻¹ * ∫ r, P r from Complex.ofReal_injective <| by
      --> ⊢ ↑(∫ (r : Space), (D.form ρ v l P 0) r) = ↑(2⁻¹ * ∫ (r : Space), P r)
      simp only [Complex.ofReal_mul, integral_eq_symbol]
      --> ⊢ (symbol 0) (D.form ρ v l P 0) = ↑2⁻¹ * (symbol 0) P
      simp [Design.form, defectForm, Fin.sum_univ_three]]
    --> ⊢ … = -(ρ * (2⁻¹ * ∫ (r : Space), P r)) - …
    simp [Design.form, defectForm, Fin.sum_univ_three, -mirror_along]
    grind
  -- On one torus, we add up the inequalities for the three components of the force.
  --> x✝ : ℝ × ℕ;  step : ℝ;  j : ℕ  ⊢ (long)
  dsimp only [Function.comp_apply]
  generalize S j = S
  --> H : Converges S✝ γ
  --> each : ∀ (c : Fin 3), LocalLimit e (fun x => (S✝ x).n) (fun j => D.potential ρ (∂[c] v) fun x => wrap e (S✝ j).n ⇑x) …
  --> pairs : Tendsto ((fun j => ((S✝ j).mean fun x => centredPairSum e (S✝ j).n x fun x => D.potential ρ (∂[0] v) (fun x => wrap e (S✝ j).n ⇑x) x + D.potential ρ (∂[1] v) (fun x => wrap e (S✝ j).n ⇑x) x + D.potential ρ (∂[2] v) (fun x => wrap e (S✝ j).n ⇑x) x) - ((S✝ j).gramMap 1 0 0) P) ∘ Prod.snd) doubleLimit …
  --> impure : ∀ (v l : Kernel) (c : Fin 3), Tendsto (fun p => (S✝ p.2).defectNormSq D.μ (∂[c] v) (∂[c] l) p.1 - ((S✝ p.2).expect p.1) (defectForm D.μ (∂[c] v) (∂[c] l))) doubleLimit …
  --> stein : ∀ (c : Fin 3), Tendsto (fun b => ∑ c_1, ((S✝ b.2).testedCurrent (fun z => Design.test e (S✝ b.2).n z D (∂[c] v)) 1 (∂[c_1] (∂[c] v)) c_1 b.1 + 2⁻¹ * (S✝ b.2).mean fun z => ∑ i, ⟪Design.testSlope e (S✝ b.2).n z c_1 (z i).1 D (∂[c] v), fieldAround e (S✝ b.2).n (∂[c_1] (∂[c] v)) (z i).1⟫)) doubleLimit (𝓝 (∑ c, 0))
  --> slope : ∀ (c : Fin 3), Tendsto (fun p => (S✝ p.2).testedCurrent (fun z => centredSum e (S✝ p.2).n z (fieldAround e (S✝ p.2).n (∂[c] v))) I D.root c p.1 - (∑ i, (S✝ p.2).singleSlope (fun z => centredSum e (S✝ p.2).n z (fieldAround e (S✝ p.2).n (∂[c] v))) I D.root c i 0) / (↑(S✝ p.2).M + 2)) doubleLimit (𝓝 0)
  --> S : State e  ⊢ (long)
  have kernel (c) : ∂[c] v ⋆ mirror D.root = ∂[c] (v ⋆ D.root) :=
    eq_of_symbol fun _ => by simp [D.even, mul_assoc]
  have force (c x) (z : Config (S.M + 2)) :
      ⟪centredSum e S.n z (fieldAround e S.n (∂[c] v)), fieldAround e S.n D.root x⟫ =
        localDensity e S.n z (∂[c] (v ⋆ D.root)) x := by
    simp only [centredSum_fieldAround z (integral_along v c), sum_inner, inner_fieldAround,
      kernel, localDensity]
  have square (c) := (h.covers c).mean_sum_sq_le S step (∂[c] l) (∂[c] (D.midrange ρ l))
  have linear : S.expect step ![P, v ⋆ D.root, 0] =
      S.gramMap 1 0 0 P - 2 * ∑ c, centralDiff step c (S.gramMap I 0 · (∂[c] (v ⋆ D.root))) := by
    simp [S.expect_apply, Form.value, centralDiff]
  have split {f g} (hf : Continuous f) (hg : Continuous g) :
      S.mean (fun z => f z + g z) = S.mean f + S.mean g := by
    simp (disch := fun_prop) only [State.mean, add_mul, mean_add, add_div]
  have even : mirror (v ⋆ D.root) = v ⋆ D.root := by simp [h.symmetric, D.even]
  simp (disch := fun_prop) only [S.torusKinetic_phased even,
    S.testedCurrent_centredSum _ _ (integral_along v _), kernel, State.singleSlope,
    State.singlePart, smul_zero, add_zero, displace_zero, real_inner_comm (S.Ψ _), inner_I_mul,
    mul_zero, integral_zero, force, Design.form, map_smul, map_add, linear, centredPairSum_add,
    split, ← D.along_midrange, Fin.sum_univ_three, smul_eq_mul] at square ⊢
  linear_combination (square 0 + square 1 + square 2) / 2

/-- **The kinetic energy after a brake**, for any converging states. It is bounded by their kinetic
energy, their two-body density matrix, and their risk of crowds. -/
theorem eventually_phased_le (kinetic : ∀ᶠ j in atTop, (S j).kinetic ≤ t)
    (pairs : ∃ᶠ step in 𝓝[>] 0, F.value (pairIntegral γ) step ≤ b)
    (risk : ∀ᶠ j in atTop, (S j).mean (D.risk e (S j).n) ≤ R)
    (total : D.bound (cellVolume e)⁻¹ F κ t b R < T) :
    ∀ᶠ j in atTop, torusKinetic e (S j).n ((S j).phased (v ⋆ D.root)) ≤ T := by
  obtain ⟨rest, rest_limit, first⟩ := H.exists_phased_le h
  --> rest : ℝ × ℕ → ℝ
  --> rest_limit : Tendsto rest doubleLimit (𝓝 (-((cellVolume e)⁻¹ * ∫ (r : Space), (F 0) r) - (negLaplacian (F 2)) 0 / D.μ))
  --> first : ∀ (p : ℝ × ℕ), torusKinetic e (S p.2).n (State.phased ((convolution v) D.root) (S p.2)) ≤ ((S p.2).kinetic + ((S p.2).expect p.1) F + (3 / 2 * D.premium fun x => wrap e (S p.2).n ⇑x) * (S p.2).mean fun z => Window.risk e (S p.2).n z D.toWindow) + rest p
  obtain ⟨own, own_limit, second⟩ := H.exists_expect_le h.1
  --> own : ℝ × ℕ → ℝ
  --> own_limit : Tendsto own doubleLimit (𝓝 ((F 0) 0 + (negLaplacian (negLaplacian (F 2))) 0 / 4))
  --> second : ∀ (p : ℝ × ℕ), 0 < p.1 → ((S p.2).expect p.1) F ≤ own p + 2 * κ * (S p.2).kinetic + F.value (pairIntegral γ) p.1
  have near := (((rest_limit.add own_limit).add
    (((H.tendsto_premium D).comp tendsto_torus).mul_const (3 / 2 * R))).add_const
    ((1 + 2 * κ) * t + b)).eventually_le_const
    (total.trans_eq' (by unfold Design.bound; /-> ⊢ (1 + 2 * κ) * t + b + (3 / 2 * D.premium fun x => ⇑x) * R + (((F 0) 0 - (cellVolume e)⁻¹ * ∫ (r : Space), (F 0) r) + (negLaplacian (negLaplacian (F 2))) 0 / 4 - (negLaplacian (F 2)) 0 / D.μ) = -((cellVolume e)⁻¹ * ∫ (r : Space), (F 0) r) - (negLaplacian (F 2)) 0 / D.μ + ((F 0) 0 + (negLaplacian (negLaplacian (F 2))) 0 / 4) + (D.premium fun x => ⇑x) * (3 / 2 * R) + ((1 + 2 * κ) * t + b) -/ ring))
  -- Fix a step that is small enough, and then let the torus grow.
  --> near : ∀ᶠ (a : ℝ × ℕ) in doubleLimit, rest a + own a + ((fun j => D.premium fun x => wrap e (S j).n ⇑x) ∘ Prod.snd) a * (3 / 2 * R) + ((1 + 2 * κ) * t + b) ≤ T
  obtain ⟨step, pairs, pos, near⟩ :=
    (pairs.and_eventually (eventually_mem_nhdsWithin.and near)).exists
  --> step : ℝ;  pairs : F.value (pairIntegral γ) step ≤ b;  pos : step ∈ Set.Ioi 0
  --> near : (fun a => Filter.map (fun x => (a, x)) atTop) step ∈ {t_1 | {x | (fun a => …) x} ∈ t_1}
  filter_upwards [near, kinetic, risk] with j (near : _ ≤ T) kinetic risk
  --> j : ℕ
  --> near : rest ((fun x => (step, x)) j) + own ((fun x => (step, x)) j) + … ((fun x => (step, x)) j) * (3 / 2 * R) + ((1 + 2 * κ) * t + b) ≤ T
  --> kinetic : (S j).kinetic ≤ t;  risk : ((S j).mean fun z => Window.risk e (S j).n z D.toWindow) ≤ R
  have ⟨_, _⟩ := And.intro h.nonneg (D.premium_nonneg (S j))
  --> left✝ : 0 ≤ κ;  right✝ : 0 ≤ D.premium fun x => wrap e (S j).n ⇑x
  grw [first (step, j), second (step, j) pos, kinetic, risk, pairs, ← near]
  --> ⊢ t + (own (step, j) + 2 * κ * t + b) + (3 / 2 * D.premium fun x => wrap e (S (step, j).2).n ⇑x) * R + rest (step, j) ≤ rest ((fun x => (step, x)) j) + own ((fun x => (step, x)) j) + ((fun j => D.premium fun x => wrap e (S j).n ⇑x) ∘ Prod.snd) ((fun x => (step, x)) j) * (3 / 2 * R) + ((1 + 2 * κ) * t + b)
  exact le_of_eq (by dsimp; /-> ⊢ t + (own (step, j) + 2 * κ * t + b) + (3 / 2 * …) * R + rest (step, j) = rest (step, j) + own (step, j) + (D.premium fun x => wrap e (S j).n ⇑x) * (3 / 2 * R) + ((1 + 2 * κ) * t + b) -/ ring)

end Converges

end Jellium.Brake

end

end Jellium.Upper.Brake.Phase

section Jellium.Upper.Brake.Flow

/-!
# The move as a flow

The move `exp (i θ)` is what happens if the electrons have the dispersion `-θ` for a unit time.
Meanwhile they hop, with amplitudes that are the Fourier transform of `θ`. Here we prove
Schrödinger's equation for this flow on the torus, so that the bound of `Math/Operator/Pauli.lean`
applies to it.

## Main statements

* `exists_generates` gives the amplitudes, and their second moment.
* `Generates.moment_le` bounds an exponential moment of the density after the move, by one before
  it.
-/

open MeasureTheory Function Jellium.Math Jellium.Kick
open Complex (I)
open Matrix (vecCons)
open scoped Shortcuts SchwartzMap

noncomputable section

namespace Jellium.Brake

variable {e : Fin 3 → Space} {n N up : ℕ} {V : Space → ℂ} {k : Kernel}

/-- Hops with the real and even amplitudes `k` add up to the move `V`, in a unit time. -/
structure Generates (k : Kernel) (V : Space → ℂ) : Prop where
  even : mirror k = k
  eq : V = fun q => .exp (symbol q k * I)

theorem im_symbol (even : mirror k = k) (q : Space) : (symbol q k).im = 0 :=
  Complex.conj_eq_iff_im.1 (by rw [← symbol_mirror, even])

theorem symbol_neg (even : mirror k = k) (q : Space) : symbol (-q) k = symbol q k := by
  simp only [symbol_apply, ← hat_comp_neg, ← mirror_apply, even]

/-- Every even phase `θ` comes from hops. By Parseval's formula, their second moment is the integral
of the squared velocity `∇θ`. -/
theorem exists_generates {θ : Kernel} (even : mirror θ = θ) :
    ∃ k, Generates k (fun q => .exp (θ q * I)) ∧
      ∫ r, ‖r‖ ^ 2 * k r ^ 2 = ((2 * Real.pi) ^ 3)⁻¹ * ∫ q, ∑ a, ∂[a] θ q ^ 2 := by
  set c := ((2 * Real.pi) ^ 3)⁻¹
  --> ⊢ ∃ k, … ∧ ∫ (r : Space), ‖r‖ ^ 2 * k r ^ 2 = c * ∫ (q : Space), ∑ a, (∂[a] θ) q ^ 2
  have real (r) : (c * (symbol r θ).re : ℝ) = c * symbol r θ := by
    simp [Complex.ext_iff, im_symbol even]
  obtain ⟨k, hk⟩ := exists_kernel (((isSchwartz_symbol θ).const_mul c).congr (real · |>.symm))
  --> k : Kernel;  hk : ⇑k = fun x => c * ((symbol x) θ).re
  refine ⟨k, ⟨by ext; simp [hk, symbol_neg even], funext fun q => ?_⟩, Complex.ofReal_injective ?_⟩
  --> q : Space  ⊢ Complex.exp (↑(θ q) * I) = Complex.exp ((symbol q) k * I)
  · simp only [symbol_apply k, hk, real]
    --> ⊢ Complex.exp (↑(θ q) * I) = Complex.exp (hat (fun x => ↑c * (symbol x) θ) q * I)
    simp only [symbol_apply, c, ← kernelOf.eq_1, hat_kernelOf (isSchwartz_kernel θ), ← mirror_apply,
      even]
  --> ⊢ ↑(∫ (r : Space), ‖r‖ ^ 2 * k r ^ 2) = ↑(c * ∫ (q : Space), ∑ a, (∂[a] θ) q ^ 2)
  have S (a) := isSchwartz_kernel (∂[a] θ)
  --> S : ∀ (a : Fin 3), IsSchwartz fun x => ↑((∂[a] θ) x)
  push_cast [← integral_complex_ofReal, sq (∂[_] θ _)]
  --> ⊢ ∫ (x : Space), ↑‖x‖ ^ 2 * ↑(k x) ^ 2 = ↑c * ∫ (x : Space), ∑ x_1, ↑((∂[x_1] θ) x) * ↑((∂[x_1] θ) x)
  rw [integral_finsetSum _ fun a _ => ((S a).mul (S a)).integrable]
  --> ⊢ ∫ (x : Space), ↑‖x‖ ^ 2 * ↑(k x) ^ 2 = ↑c * ∑ i, ∫ (a : Space), ↑((∂[i] θ) a) * ↑((∂[i] θ) a)
  have odd (a q) : symbol (-q) (∂[a] θ) = -symbol q (∂[a] θ) := by simp [symbol_neg even]
  simp only [integral_kernel_mul _ (S _).integrable, ← symbol_apply, odd, neg_mul, ← Finset.mul_sum]
  --> ⊢ … = ↑c * (↑((2 * Real.pi) ^ 3)⁻¹ * ∑ i, ∫ (q : Space), -((symbol q) (∂[i] θ) * (symbol q) (∂[i] θ)))
  rw [← integral_finsetSum _ fun a _ =>
    ((isSchwartz_symbol _).mul (isSchwartz_symbol _)).integrable.fun_neg]
  --> ⊢ … = ↑c * (↑((2 * Real.pi) ^ 3)⁻¹ * ∫ (a : Space), ∑ i, -((symbol a) (∂[i] θ) * (symbol a) (∂[i] θ)))
  simp only [← integral_const_mul, hk, real, ← Complex.ofReal_pow ‖_‖,
    EuclideanSpace.real_norm_sq_eq]
  --> ⊢ ∫ (x : Space), ↑(∑ x_1, x.ofLp x_1 ^ 2) * (↑c * (symbol x) θ) ^ 2 = ∫ (a : Space), ↑c * (↑((2 * Real.pi) ^ 3)⁻¹ * …)
  congr with r
  --> r : Space
  --> ⊢ ↑(∑ x, r.ofLp x ^ 2) * (↑c * (symbol r) θ) ^ 2 = ↑c * (↑((2 * Real.pi) ^ 3)⁻¹ * ∑ i, -((symbol r) (∂[i] θ) * (symbol r) (∂[i] θ)))
  simp [Fin.sum_univ_three, c]
  --> ⊢ (↑(r.ofLp 0) ^ 2 + ↑(r.ofLp 1) ^ 2 + ↑(r.ofLp 2) ^ 2) * (((2 * ↑Real.pi) ^ 3)⁻¹ * (symbol r) θ) ^ 2 = ((2 * ↑Real.pi) ^ 3)⁻¹ * (((2 * ↑Real.pi) ^ 3)⁻¹ * (-(I * ↑(r.ofLp 2) * (symbol r) θ * (I * ↑(r.ofLp 2) * (symbol r) θ)) + (-(I * ↑(r.ofLp 1) * (symbol r) θ * (I * ↑(r.ofLp 1) * (symbol r) θ)) + -(I * ↑(r.ofLp 0) * (symbol r) θ * (I * ↑(r.ofLp 0) * (symbol r) θ)))))
  grind [Complex.I_sq]

/-- The flow for any time `s` is a move. -/
theorem isSymbol_flow (even : mirror k = k) (s : ℝ) :
    IsSymbol fun q => .exp (s * (symbol q k * I)) where
  schwartz := by
    --> ⊢ IsSchwartz fun x => Complex.exp (↑s * ((symbol x) k * I)) - 1
    simpa using isSchwartz_entire (g := fun z => .exp (s * (z * I))) (isSchwartz_symbol k)
      (by fun_prop)
  even q := by rw [symbol_neg even]
  norm_eq q := by simp [Complex.norm_exp, im_symbol even]

/-- Kronecker's symbol for two spins. -/
def sameSpin (σ τ : Bool) : ℝ := if σ = τ then 1 else 0

@[fun_prop]
theorem continuous_sameSpin : Continuous fun p : Bool × Bool => sameSpin p.1 p.2 :=
  continuous_of_discreteTopology

variable [T : IsTorus e n]

/-! ### On the torus -/

variable (e n) in
/-- **Poisson's summation formula.** -/
theorem hasSum_wrap (f : 𝓢(Space, ℂ)) (x : Space) :
    HasSum (fun j =>
        ((n ^ 3 * cellVolume e)⁻¹ : ℝ) * hat f (torusMomentum e n j) * torusWave e n j x)
      (wrap e n f x) := by
  refine hasSum_torusWave T.volume_pos T.size_pos (continuous_wrap f) (periodic_wrap f) ?_
    (fun j => ?_) x
  --> ⊢ Summable fun j => hat (⇑f) ((torusMomentum e n) j)
  · obtain ⟨⟨g, hg⟩, _, _⟩ := And.intro (IsSchwartz.hat ⟨f, rfl⟩) T
    --> g : 𝓢(Space, ℂ);  hg : ⇑g = hat ⇑f;  volume_pos✝ : 0 < cellVolume e;  size_pos✝ : 0 < n
    have dual : IsTorus ((2 * Real.pi / n) • dualEdge e) 1 := ⟨by
      --> ⊢ 0 < cellVolume ((2 * Real.pi / ↑n) • dualEdge e)
      have := cellVolume_dualEdge_pos T.volume_pos
      --> this : 0 < cellVolume (dualEdge e)
      rw [cellVolume_smul] <;> positivity, one_pos⟩
    refine ((falls g).hasSum (T := dual) 0).summable.congr fun j => ?_
    --> j : Fin 3 → ℤ
    --> ⊢ g (0 + (latticeVector ((2 * Real.pi / ↑n) • dualEdge e) ↑1) j) = hat (⇑f) ((torusMomentum e n) j)
    simp [hg, torusMomentum, latticeVector_apply, smul_smul, mul_comm]
  --> j : Fin 3 → ℤ
  --> ⊢ ∫ (x : Space) in region e n, torusWave e n (-j) x * wrap e n (⇑f) x = hat (⇑f) ((torusMomentum e n) j)
  · simpa [hat, fourierWave, torusWave, mul_comm] using
      (falls f).integral_wrap_smul (periodic_torusWave (-j) T.volume_pos T.size_pos)

variable (e n) in
/-- After the time `s`, the flow is the identity plus the kernel `w s`. On the torus, this obeys
Schrödinger's equation, since each Fourier coefficient does. -/
theorem flow_wrap {w : ℝ → 𝓢(Space, ℂ)} (hw : ∀ s q, hat (w s) q = .exp (s * (symbol q k * I)) - 1)
    (even : mirror k = k) :
    (Continuous fun p : ℝ × Space => wrap e n (w p.1) p.2) ∧
    ∀ s x y, HasDerivAt (fun s => wrap e n (w s) (x - y))
      (I * ((wrap e n k (x - y) : ℝ) +
        ∫ r in region e n, (wrap e n k (x - r) : ℝ) * wrap e n (w s) (r - y))) s := by
  let c : ℝ := (n ^ 3 * cellVolume e)⁻¹
  let θ (j) := symbol (torusMomentum e n j) k
  let slope (x j) (s : ℝ) := c * (.exp (s * (θ j * I)) * (θ j * I)) * torusWave e n j x
  have first (x) : HasSum (fun j => c * θ j * torusWave e n j x) (wrap e n (complexify k) x) := by
    simpa only [θ, symbol_apply] using! hasSum_wrap e n (complexify k) x
  -- The derivatives of the terms have a summable bound, which doesn't depend on the time.
  have le (x j s) : ‖slope x j s‖ ≤ ‖c * θ j * torusWave e n j 0‖ := by
    simp only [slope, θ, norm_mul, (isSymbol_flow even s).norm_eq, norm_torusWave]; /-> ⊢ ‖↑c‖ * (1 * (‖(symbol ((torusMomentum e n) j)) k‖ * ‖I‖)) * 1 ≤ ‖↑c‖ * ‖(symbol ((torusMomentum e n) j)) k‖ * 1 -/ simp
  have flow (x s) : HasDerivAt (fun s => wrap e n (w s) x) (∑' j, slope x j s) s := by
    simp only [← (hasSum_wrap ..).tsum_eq, hw]
    --> ⊢ HasDerivAt (fun s => ∑' (b : Fin 3 → ℤ), ↑(↑n ^ 3 * cellVolume e)⁻¹ * (Complex.exp (↑s * ((symbol ((torusMomentum e n) b)) k * I)) - 1) * torusWave e n b x) (∑' (j : Fin 3 → ℤ), slope x j s) s
    exact hasDerivAt_tsum (y₀ := 0) (first 0).summable.norm
      (fun j s => (((hasDerivAt_mul_const _).cexp.comp_ofReal.sub_const 1).const_mul _).mul_const _)
      (le x) (by simp) s
  refine ⟨continuous_prod_of_continuous_lipschitzWith _ ⟨_, tsum_nonneg fun _ => norm_nonneg _⟩
      (continuous_wrap <| w ·) fun x =>
        lipschitzWith_of_nnnorm_deriv_le (flow x · |>.differentiableAt) fun s =>
          (flow x s).deriv ▸ (tsum_of_norm_bounded (first 0).summable.norm.hasSum (le x · s) :),
    fun s x y => (flow _ s).congr_deriv (HasSum.tsum_eq ?_)⟩
  -- Their sum is the Fourier series of the amplitudes, plus that of a convolution.
  --> s : ℝ;  x y : Space  ⊢ HasSum (fun j => slope (x - y) j s) …
  have real (x) : (wrap e n k x : ℝ) = wrap e n (complexify k) x := Complex.ofReal_tsum _
  simp only [real, integral_wrap_mul]
  --> ⊢ HasSum (fun j => slope (x - y) j s) (I * (wrap e n (⇑(complexify k)) (x - y) + wrap e n (fun x => ∫ (r : Space), (complexify k) r * (w s) (x - r)) (x - y)))
  convert ((first (x - y)).add
    (hasSum_wrap e n ((complexify k).convolution (.mul ℂ ℂ) (w s)) (x - y))).mul_left I using 2
  --> x✝ : Fin 3 → ℤ
  --> ⊢ slope (x - y) x✝ s = I * (↑c * θ x✝ * torusWave e n x✝ (x - y) + ↑(↑n ^ 3 * cellVolume e)⁻¹ * hat (⇑(((SchwartzMap.convolution (ContinuousLinearMap.mul ℂ ℂ)) (complexify k)) (w s))) ((torusMomentum e n) x✝) * torusWave e n x✝ (x - y))
  · rw [hat_convolution, hw, show hat (complexify k) _ = _ from (symbol_apply ..).symm]; /-> ⊢ slope (x - y) x✝ s = I * (… + ↑(↑n ^ 3 * cellVolume e)⁻¹ * ((symbol ((torusMomentum e n) x✝)) k * (Complex.exp (↑s * ((symbol ((torusMomentum e n) x✝)) k * I)) - 1)) * torusWave e n x✝ (x - y)) -/ ring
  --> ⊢ wrap e n (⇑(complexify k)) (x - y) + … = wrap e n (⇑(complexify k)) (x - y) + wrap e n (⇑(((SchwartzMap.convolution (ContinuousLinearMap.mul ℂ ℂ)) (complexify k)) (w s))) (x - y)
  · simp [wrap, SchwartzMap.convolution_apply, convolution_def]

/-- On the torus, the move applies the identity plus a wrapped kernel to each electron in turn. -/
theorem applyToEach_wrap (hV : IsSymbol V) {w : 𝓢(Space, ℂ)} (hw : ⇑w = kernelOf (V · - 1))
    {Φ : Config N → ℂ} (h : IsTorusFunction e n Φ) :
    applyToEach (electronMeasure (region e n))
        (fun x y => sameSpin x.2 y.2 * wrap e n w (x.1 - y.1)) Φ (.finRange N) =
      convolve (fun _ => hV.weight) Φ := by
  ext z
  --> z : Fin N → Electron
  --> ⊢ applyToEach (electronMeasure (region e n)) … Φ (List.finRange N) z = convolve (fun x => hV.weight) Φ z
  induction N with
  | zero =>
    --> Φ : Config 0 → ℂ;  z : Fin 0 → Electron
    --> ⊢ applyToEach (electronMeasure (region e n)) … Φ (List.finRange 0) z = convolve (fun x => hV.weight) Φ z
    simpa [applyToEach, convolve, Weight.avg_pi_zero] using congrArg Φ (Subsingleton.elim ..)
  | succ N ih =>
    --> ih : ∀ {Φ : Config N → ℂ}, IsTorusFunction e n Φ → ∀ (z : Fin N → Electron), applyToEach (electronMeasure (region e n)) (fun x y => ↑(sameSpin x.2 y.2) * wrap e n (⇑w) (x.1 - y.1)) Φ (List.finRange N) z = convolve (fun x => hV.weight) Φ z
    --> Φ : Config (N + 1) → ℂ;  z : Fin (N + 1) → Electron
    --> ⊢ applyToEach (electronMeasure (region e n)) … Φ (List.finRange (N + 1)) z = convolve (fun x => hV.weight) Φ z
    obtain ⟨⟨x, σ⟩, z, rfl⟩ : ∃ x y, vecCons x y = z := ⟨_, _, Matrix.cons_head_tail z⟩
    --> ⊢ applyToEach (electronMeasure (region e n)) … Φ (List.finRange (N + 1)) (vecCons (x, σ) z) = convolve (fun x => hV.weight) Φ (vecCons (x, σ) z)
    have split (μ K) : applyToEach μ K Φ (.finRange _) (vecCons (x, σ) z) =
        (fun φ => φ (x, σ) + ∫ y, K (x, σ) y * φ y ∂μ : (_ → ℂ) → ℂ)
          fun y => applyToEach μ K (Φ <| vecCons y ·) (.finRange N) z := by
      suffices ∀ l y z, applyToEach μ K Φ (l.map Fin.succ) (vecCons y z) =
          applyToEach μ K (Φ <| vecCons y ·) l z by
        --> this : ∀ (l : List (Fin N)) (y : Electron) (z : Fin N → Electron), applyToEach μ K Φ (List.map Fin.succ l) (vecCons y z) = applyToEach μ K (fun x => Φ (vecCons y x)) l z
        simp only [← this]; /-> ⊢ … = applyToEach μ K Φ (List.map Fin.succ (List.finRange N)) (vecCons (x, σ) z) + ∫ (y : Electron), K (x, σ) y * applyToEach μ K Φ (List.map Fin.succ (List.finRange N)) (vecCons y z) ∂μ -/ simp [applyToEach, List.finRange_succ, vecCons]
      unfold applyToEach vecCons
      --> ⊢ ∀ (l : List (Fin N)) (y : Electron) (z : Fin N → Electron), List.foldr (fun i Φ z => Φ z + ∫ (y : Electron), K (z i) y * Φ (update z i y) ∂μ) Φ (List.map Fin.succ l) (Fin.cons y z) = List.foldr (fun i Φ z => Φ z + ∫ (y : Electron), K (z i) y * Φ (update z i y) ∂μ) (fun x => Φ (Fin.cons y x)) l z
      intro l
      --> l : List (Fin N)  ⊢ ∀ (y : Electron) (z : Fin N → Electron), …
      induction l <;> simp [← Fin.cons_update, *]
    -- Once the others have moved, the state is periodic in the first electron, so we may unwrap.
    --> split : ∀ (μ : Measure Electron) (K : Electron → Electron → ℂ), applyToEach μ K Φ (List.finRange (N + 1)) (vecCons (x, σ) z) = (fun φ => φ (x, σ) + ∫ (y : Electron), K (x, σ) y * φ y ∂μ) fun y => applyToEach μ K (fun x => Φ (vecCons y x)) (List.finRange N) z
    set φ := fun y => convolve (fun _ => hV.weight) (Φ <| vecCons y ·) z
    have : Continuous φ := continuous_prod_of_discrete_right.2 fun σ =>
      Weight.continuous_avg _ (h.continuous.comp (by fun_prop)) fun _ _ => h.bounded.choose_spec _
    have period (m r) : φ (r - latticeVector e n m, σ) = φ (r, σ) := by
      simp only [φ, sub_eq_add_neg, ← map_neg, h.head]
    have hp : IsLatticePeriodic e n fun s => φ (x - s, σ) := fun _ _ => by simp [← sub_sub, period]
    simp only [split, show ∀ y, _ = φ y from fun y => ih (h.tail y) z]
    --> ⊢ φ (x, σ) + ∫ (y : Electron), ↑(sameSpin σ y.2) * wrap e n (⇑w) (x - y.1) * φ y ∂electronMeasure (region e n) = …
    refine .trans (b := hV.weight.avg fun s => φ (x - s, σ)) ?_
      ((spinConvolution fun _ => hV.weight).each_vecCons h.inDomain.1 (x, σ) z).symm
    --> ⊢ … = hV.weight.avg fun s => φ (x - s, σ)
    rw [hV.avg_weight (f := fun s => φ (x - s, σ)) ⟨by fun_prop, exists_bound hp (by fun_prop)⟩,
      multiplyAtZero, ← hw, integral_electronMeasure (isCompact_region e n) (by fun_prop), sub_zero]
    --> ⊢ φ (x, σ) + ∑ s, ∫ (r : Space) in region e n, ↑(sameSpin σ (r, s).2) * wrap e n (⇑w) (x - (r, s).1) * φ (r, s) = φ (x, σ) + ∫ (d : Space), w d * φ (x - d, σ)
    refine congrArg _ (.trans ?_ ((falls w).integral_wrap_smul hp))
    --> ⊢ … = ∫ (x_1 : Space) in region e n, wrap e n (⇑w) x_1 • φ (x - x_1, σ)
    rw [← integral_sub_left (fun m s => by simp [hp m s]) x]
    --> ⊢ … = ∫ (y : Space) in region e n, wrap e n (⇑w) (x - y) • φ (x - (x - y), σ)
    cases σ <;> simp [sameSpin]

/-- **The move raises an exponential moment by a bounded factor**, whatever the state, if we also
shrink its exponent by the factor `1 + η`. -/
theorem Generates.moment_le (h : Generates k V) (hV : IsSymbol V) {Φ : Config (N + 1) → ℂ}
    (hΦ : IsFermionic up Φ) (torus : IsTorusFunction e n Φ) {f : Space → ℝ} {η : ℝ} (hη : 0 < η)
    (range : ∀ x, f x ∈ Set.Icc 0 (5 / 2)) (hf : Continuous f := by fun_prop) :
    ∫ z, .exp ((1 + η)⁻¹ * ∑ i, f (z i).1) *
        ‖convolve (fun _ => hV.weight) Φ z‖ ^ 2 ∂configMeasure (region e n) ≤
      .exp (η⁻¹ *
          ∫ x in region e n, ∫ y in region e n, hopPrice (f x) (f y) * wrap e n k (x - y) ^ 2) *
        ∫ z, .exp (∑ i, f (z i).1) * ‖Φ z‖ ^ 2 ∂configMeasure (region e n) := by
  obtain ⟨even, rfl⟩ := h
  --> even : mirror k = k;  hV : IsSymbol fun q => Complex.exp ((symbol q) k * I)
  have symbols := isSymbol_flow even
  -- The wave function obeys Schrödinger's equation, with hops that keep the spin.
  --> symbols : ∀ (s : ℝ), IsSymbol fun q => Complex.exp (↑s * ((symbol q) k * I))
  choose w hw using fun s => isSchwartz_kernelOf (symbols s).schwartz
  --> w : ℝ → 𝓢(Space, ℂ)
  --> hw : ∀ (s : ℝ), ⇑(w s) = kernelOf fun x => Complex.exp (↑s * ((symbol x) k * I)) - 1
  obtain ⟨continuous, kernels⟩ := flow_wrap e n (w := w)
    (fun s q => by rw [hw, hat_kernelOf (symbols s).schwartz, (symbols s).even]) even
  --> continuous : Continuous fun p => wrap e n (⇑(w p.1)) p.2
  --> kernels : ∀ (s : ℝ) (x y : Space), HasDerivAt (fun s => wrap e n (⇑(w s)) (x - y)) (I * (↑(wrap e n (⇑k) (x - y)) + ∫ (r : Space) in region e n, ↑(wrap e n (⇑k) (x - r)) * wrap e n (⇑(w s)) (r - y))) s
  obtain ⟨Ψ, eq, hΨ, flow⟩ := flow_applyToEach (μ := electronMeasure (region e n))
    (K := fun s x y => sameSpin x.2 y.2 * wrap e n (w s) (x.1 - y.1))
    (G := fun x y => (sameSpin x.2 y.2 * wrap e n k (x.1 - y.1) : ℝ) * I)
    (fun s ⟨x, σ⟩ ⟨y, τ⟩ => ((kernels s x y).const_mul _).congr_deriv (by
      --> s : ℝ;  x✝¹ x✝ : Electron;  x : Space;  σ : Bool;  y : Space;  τ : Bool
      --> ⊢ ↑(sameSpin (x, σ).2 (y, τ).2) * (I * (↑(wrap e n (⇑k) (x - y)) + ∫ (r : Space) in region e n, ↑(wrap e n (⇑k) (x - r)) * wrap e n (⇑(w s)) (r - y))) = ↑(sameSpin (x, σ).2 (y, τ).2 * wrap e n (⇑k) ((x, σ).1 - (y, τ).1)) * I + ∫ (r : Electron), ↑(sameSpin (x, σ).2 r.2 * wrap e n (⇑k) ((x, σ).1 - r.1)) * I * (↑(sameSpin r.2 (y, τ).2) * wrap e n (⇑(w s)) (r.1 - (y, τ).1)) ∂electronMeasure (region e n)
      rw [integral_electronMeasure (isCompact_region e n) (by fun_prop)]
      --> ⊢ … = … + ∑ s_1, ∫ (r : Space) in region e n, ↑(sameSpin (x, σ).2 (r, s_1).2 * wrap e n (⇑k) ((x, σ).1 - (r, s_1).1)) * I * (↑(sameSpin (r, s_1).2 (y, τ).2) * wrap e n (⇑(w s)) ((r, s_1).1 - (y, τ).1))
      cases σ <;> cases τ <;>
        simp [sameSpin, mul_comm _ I, mul_assoc, integral_const_mul, mul_add]))
    (List.nodup_finRange _) torus.continuous
    (.mul (by fun_prop) (continuous.comp₂ (by fun_prop) (by fun_prop)))
  -- At each time the state has undergone a move, so it is still antisymmetric.
  --> Ψ : ℝ → (Fin (N + 1) → Electron) → ℂ
  --> eq : ∀ (s : ℝ), applyToEach (electronMeasure (region e n)) (fun x y => ↑(sameSpin x.2 y.2) * wrap e n (⇑(w s)) (x.1 - y.1)) Φ (List.finRange (N + 1)) = Ψ s
  --> hΨ : Continuous fun p => Ψ p.1 p.2
  --> flow : ∀ (s : ℝ) (z : Fin (N + 1) → Electron), HasDerivAt (fun x => Ψ x z) (∑ i ∈ (List.finRange (N + 1)).toFinset, ∫ (y : Electron), ↑(sameSpin (z i).2 y.2 * wrap e n (⇑k) ((z i).1 - y.1)) * I * Ψ s (update z i y) ∂electronMeasure (region e n)) s
  have moved (s) := (eq s).symm.trans (applyToEach_wrap (symbols s) (hw s) torus)
  --> moved : ∀ (s : ℝ), Ψ s = convolve (fun x => ⋯.weight) Φ
  rw [List.toFinset_finRange] at flow
  --> flow : ∀ (s : ℝ) (z : Fin (N + 1) → Electron), HasDerivAt (fun x => Ψ x z) (∑ i, …) s
  clear continuous
  have key := moment_flow_le (Ψ := Ψ) (f := (f ·.1))
    (k := fun x y => sameSpin x.2 y.2 * wrap e n k (x.1 - y.1)) flow
    (fun x y => by simp only [sameSpin, eq_comm (a := x.2), wrap_sub_comm even x.1])
    (fun s i j h z => by
      --> s : ℝ;  i j : Fin (N + 1);  h : i ≠ j;  z : Fin (N + 1) → Electron
      --> ⊢ Ψ s (z ∘ ⇑(Equiv.swap i j)) = -Ψ s z
      simp [moved, (isFermionic_convolve T.volume_pos T.size_pos hΦ torus.periodic _).antisymm, h])
    hη (range ·.1) hΨ
  rw [moved 1, ← eq 0] at key
  simp (disch := fun_prop) only [integral_electronMeasure (isCompact_region e n)] at key
  simpa [sameSpin, ← two_mul, mul_div_mul_left, inv_mul_eq_div, hw, wrap.eq_1 e n (kernelOf _),
    kernelOf, hat, applyToEach] using key

end Jellium.Brake

end

end Jellium.Upper.Brake.Flow

section Jellium.Upper.Brake.Tails

/-!
# Crowds are rare in the moved sea

We need an exponential moment of the number of electrons under a window, after the kick and the
move. The kick is a phase, so the positions before the move are those of the free sea, and obey
Bennett's inequality. The move could bring many electrons together, but Pauli's principle limits
their number, whatever the kick has done to their momenta. So our bound, `logMoment`, doesn't depend
on the kick at all.

## Main statements

* `moment_moved_le` is the bound on one torus.
* `tendsto_logMoment`: it tends to the same expression in all of space.
-/

open MeasureTheory Filter Topology Finset Real Jellium.Math Jellium.Kick
open scoped Shortcuts SchwartzMap ComplexConjugate

noncomputable section

namespace Jellium.Brake

/-- A bound on `log ⟨exp Σ f (xᵢ) / (1 + η)⟩` after hops with the amplitudes `k`, from a sea with
the density `ρ` and the exchange `hole`. Its first term pays for the hops, and its second is
Bennett's. It holds if `f` lies between 0 and `5 / 2`. -/
def logMoment (μ : Measure Space) (ρ : ℝ) (hole k f : Space → ℝ) (η : ℝ) : ℝ :=
  η⁻¹ * ∫ r, (∫ x, hopPrice (f x) (f (x - r)) ∂μ) * k r ^ 2 ∂μ +
    ∫ x, (ρ + bennett (f x) * (ρ * f x + -1 * ∫ y, hole (x - y) * f y ∂μ)) * f x ∂μ

variable {e : Fin 3 → Space} {V : Space → ℂ} {k : Kernel} {f : Space → ℝ} {η : ℝ}

section Torus

variable {n N up : ℕ} [T : IsTorus e n]

theorem periodic_seaDensityMatrix (K : Finset (Fin 3 → ℤ)) :
    IsLatticePeriodic e n (seaDensityMatrix e n K) := fun m r => by
  --> ⊢ seaDensityMatrix e n K (r + (latticeVector e ↑n) m) = seaDensityMatrix e n K r
  simp only [seaDensityMatrix, periodic_torusWave _ T.volume_pos T.size_pos m]

omit T in
@[fun_prop]
theorem continuous_seaDensityMatrix (K : Finset (Fin 3 → ℤ)) :
    Continuous (seaDensityMatrix e n K) := by
  unfold seaDensityMatrix; /-> ⊢ Continuous fun r => (↑n ^ 3 * cellVolume e)⁻¹ • ∑ j ∈ K, torusWave e n j r -/ fun_prop

/-- Bennett's inequality for the Fermi sea on a torus. -/
theorem moment_seaState_le {K : Bool → Finset (Fin 3 → ℤ)} (hK : IsFilling e n K)
    (q : Fin N ≃ Σ s, K s) (range : ∀ x, f x ∈ Set.Icc 0 (5 / 2))
    (hf : Continuous f := by fun_prop) :
    ∫ z, (∏ i, exp (f (z i).1)) * ‖seaState e n q z‖ ^ 2 ∂configMeasure (region e n) ≤
      exp (∫ x in region e n, f x * ((1 + bennett (f x) * f x) * (cellVolume e)⁻¹ -
        bennett (f x) *
          ∫ y in region e n, (∑ σ, ‖seaDensityMatrix e n (K σ) (x - y)‖ ^ 2) * f y)) := by
  -- The mean of a product over the electrons is a determinant.
  have slater := hK.integral_prod_mul_seaState (zero_add N).symm q (u := fun x => exp (f x.1))
    (by fun_prop) (by simp) ![] ![]
  --> slater : ∫ (z : Fin N → Electron), (∏ i, ↑(rexp (f (z i).1))) * (seaState e n q (Matrix.vecAppend ⋯ ![] z) * (starRingEnd ℂ) (seaState e n q (Matrix.vecAppend ⋯ ![] z))) ∂configMeasure (region e n) = ↑N.factorial / ↑N.factorial * torusMoment e n K (fun x => ↑(rexp (f x.1))) ![] ![]
  rw [hK.torusMoment_eq q (by fun_prop), borderedDet_of_isEmpty,
    div_self (mod_cast N.factorial_ne_zero), one_mul] at slater
  --> slater : … = (overlapMatrix (electronMeasure (region e n)) (seaOrbital e n q) fun a z => ↑(rexp (f z.1)) * seaOrbital e n q a z).det
  simp only [Matrix.empty_vecAppend, Complex.mul_conj', ← Complex.ofReal_pow, ← Complex.ofReal_prod,
    ← Complex.ofReal_mul, integral_complex_ofReal] at slater
  --> slater : ↑(∫ (x : Fin N → Electron), (∏ i, rexp (f (x i).1)) * ‖seaState e n q x‖ ^ 2 ∂configMeasure (region e n)) = …
  refine ((congrArg Complex.re slater).trans_le (Complex.re_le_norm _)).trans
    ((norm_det_exp_le (φ := fun x a => seaOrbital e n q a x) (by fun_prop) hf.fst' (range ·.1)
      (.trans (by simp [compressed, overlapMatrix])
        (overlapMatrix_seaOrbital T.volume_pos T.size_pos q))).trans_eq ?_)
  --> ⊢ rexp (∫ (x : Electron), f x.1 * ((1 + bennett (f x.1) * f x.1) * ((fun a => seaOrbital e n q a x) ⬝ᵥ star fun a => seaOrbital e n q a x).re - bennett (f x.1) * ∫ (y : Electron), ‖(fun a => seaOrbital e n q a x) ⬝ᵥ star fun a => seaOrbital e n q a y‖ ^ 2 * f y.1 ∂electronMeasure (region e n)) ∂electronMeasure (region e n)) = …
  rw [integral_electronMeasure (isCompact_region e n) (by fun_prop), ← mean_sum (by fun_prop)]
  --> ⊢ rexp (∫ (x : Space) in region e n, ∑ i, f (x, i).1 * ((1 + bennett (f (x, i).1) * f (x, i).1) * ((fun a => seaOrbital e n q a (x, i)) ⬝ᵥ star fun a => seaOrbital e n q a (x, i)).re - bennett (f (x, i).1) * ∫ (y : Electron), ‖(fun a => seaOrbital e n q a (x, i)) ⬝ᵥ star fun a => seaOrbital e n q a y‖ ^ 2 * f y.1 ∂electronMeasure (region e n))) = …
  congr with x
  --> x : Space  ⊢ (long)
  simp (disch := fun_prop) only [integral_electronMeasure (isCompact_region e n), sum_mul, mean_sum]
  --> ⊢ ∑ x_1, f x * ((1 + bennett (f x) * f x) * ((fun a => seaOrbital e n q a (x, x_1)) ⬝ᵥ star fun a => seaOrbital e n q a (x, x_1)).re - bennett (f x) * ∑ x_2, ∫ (r : Space) in region e n, ‖(fun a => seaOrbital e n q a (x, x_1)) ⬝ᵥ star fun a => seaOrbital e n q a (r, x_2)‖ ^ 2 * f r) = f x * (… - bennett (f x) * ∑ i, ∫ (x_1 : Space) in region e n, ‖seaDensityMatrix e n (K i) (x - x_1)‖ ^ 2 * f x_1)
  simp only [dotProduct, Pi.star_apply, RCLike.star_def, mul_comm _ (conj _),
    sum_conj_seaOrbital_mul T.volume_pos]
  --> ⊢ ∑ x_1, f x * ((1 + bennett (f x) * f x) * (if True then seaDensityMatrix e n (K x_1) (x - x) else 0).re - bennett (f x) * ∑ x_2, ∫ (r : Space) in region e n, ‖if x_1 = x_2 then seaDensityMatrix e n (K x_1) (x - r) else 0‖ ^ 2 * f r) = …
  rw [← Complex.ofReal_re (cellVolume e)⁻¹, ← hK.sum_seaDensityMatrix_zero]
  --> ⊢ … = f x * ((1 + bennett (f x) * f x) * (∑ s, seaDensityMatrix e n (K s) 0).re - …)
  simp
  ring

/-- **The exponential moment of the kicked and moved sea**, on a torus, for a window about any point
`y`. -/
theorem moment_moved_le {K : Bool → Finset (Fin 3 → ℤ)} {J : Bool → Bool → Space → ℝ}
    (hV : IsSymbol V) (hk : Generates k V) (hK : IsFilling e n K) (hJ : IsTorusJastrow e n J)
    (q : Fin (N + 2) ≃ Σ s, K s) (hη : 0 < η) (range : ∀ x, f x ∈ Set.Icc 0 (5 / 2))
    (hp : IsLatticePeriodic e n f) (hf : Continuous f) (y : Space) :
    letI Ψ := convolve (fun _ => hV.weight) (kicked J (seaState e n q))
    ∫ z, exp ((1 + η)⁻¹ * ∑ i, f ((z i).1 - y)) * ‖Ψ z‖ ^ 2 ∂configMeasure (region e n) ≤
      exp (logMoment (volume.restrict (region e n)) (cellVolume e)⁻¹
        (∑ σ, ‖seaDensityMatrix e n (K σ) ·‖ ^ 2) (wrap e n k) f η) := by
  obtain ⟨_, sea⟩ := hK.isPeriodicState q
  --> sea : IsPeriodicState e n (#(K true)) (seaState e n q) w✝
  have hΦ := hJ.isFermionic_kicked sea.1
  -- Pauli's principle takes us back to before the move, where Bennett's inequality holds.
  --> hΦ : IsFermionic (#(K true)) (kicked J (seaState e n q))
  grw [hk.moment_le hV hΦ (isTorusFunction_of_periodic T.volume_pos T.size_pos
    (hΦ.smooth · |>.continuous) (hJ.periodic_kicked sea.periodic)) hη fun x => range (x - y)]
  --> ⊢ rexp (η⁻¹ * ∫ (x : Space) (y_1 : Space) in region e n, hopPrice (f (x - y)) (f (y_1 - y)) * wrap e n (⇑k) (x - y_1) ^ 2) * ∫ (z : Fin (N + 1 + 1) → Electron), rexp (∑ i, f ((z i).1 - y)) * ‖kicked J (seaState e n q) z‖ ^ 2 ∂configMeasure (region e n) ≤ …
  simp only [kicked, norm_mul, norm_cis, one_mul, exp_sum]
  --> ⊢ … * ∫ (z : Fin (N + 1 + 1) → Electron), (∏ x, rexp (f ((z x).1 - y))) * ‖seaState e n q z‖ ^ 2 ∂configMeasure (region e n) ≤ …
  grw [moment_seaState_le hK q fun x => range (x - y), ← exp_add, logMoment]
  -- It remains to shift `y` to the origin in both terms.
  have shift {g : Space → ℝ} (h : IsLatticePeriodic e n g) (m x y) :
      g (x + latticeVector e n m - y) = g (x - y) ∧ g (x - (y + latticeVector e n m)) = g (x - y) :=
    ⟨by rw [add_sub_right_comm, h], by rw [← h m, ← sub_sub, sub_add_cancel]⟩
  refine le_of_eq (congrArg _ (congrArg₂ _ (congrArg _ ?_) ?_))
  --> ⊢ … = ∫ (r : Space) in region e n, (∫ (x : Space) in region e n, hopPrice (f x) (f (x - r)) ∂volume) * wrap e n (⇑k) r ^ 2 ∂volume
  · simp only [← integral_mul_const]
    --> ⊢ … = ∫ (r : Space) in region e n, ∫ (a : Space) in region e n, hopPrice (f a) (f (a - r)) * wrap e n (⇑k) r ^ 2 ∂volume ∂volume
    symm
    --> ⊢ … = ∫ (x : Space) (y_1 : Space) in region e n, hopPrice (f (x - y)) (f (y_1 - y)) * wrap e n (⇑k) (x - y_1) ^ 2
    rw [mean_comm, ← integral_sub_right (fun m x => by simp [hp m, shift hp]) y, eq_comm]
    --> ⊢ … = ∫ (y_1 : Space) in region e n, ∫ (x : Space) in region e n, hopPrice (f (y_1 - y)) (f (y_1 - y - x)) * wrap e n (⇑k) x ^ 2 ∂volume
    congr with x
    --> x : Space
    --> ⊢ ∫ (y_1 : Space) in region e n, … = ∫ (x_1 : Space) in region e n, hopPrice (f (x - y)) (f (x - y - x_1)) * wrap e n (⇑k) x_1 ^ 2 ∂volume
    rw [← integral_sub_left (fun m r => by simp [shift hp]) x]
    --> ⊢ ∫ (y_1 : Space) in region e n, hopPrice (f (x - y)) (f (x - y_1 - y)) * wrap e n (⇑k) (x - (x - y_1)) ^ 2 = …
    simp [sub_right_comm x y]
  · obtain ⟨hole, _, periodic, eq⟩ : ∃ hole, Continuous hole ∧ IsLatticePeriodic e n hole ∧
        ∀ r, ∑ σ, ‖seaDensityMatrix e n (K σ) r‖ ^ 2 = hole r := by
      refine ⟨_, ?_, fun m r => ?_, fun _ => rfl⟩
      --> ⊢ Continuous fun x => ∑ σ, ‖seaDensityMatrix e n (K σ) x‖ ^ 2
      exacts [by fun_prop, by simp only [periodic_seaDensityMatrix _ m]]
    simp only [eq]
    --> ⊢ ∫ (x : Space) in region e n, f (x - y) * ((1 + bennett (f (x - y)) * f (x - y)) * (cellVolume e)⁻¹ - bennett (f (x - y)) * ∫ (y_1 : Space) in region e n, hole (x - y_1) * f (y_1 - y)) = ∫ (x : Space) in region e n, ((cellVolume e)⁻¹ + bennett (f x) * ((cellVolume e)⁻¹ * f x + -1 * ∫ (y : Space) in region e n, hole (x - y) * f y ∂volume)) * f x ∂volume
    symm
    --> ⊢ … = ∫ (x : Space) in region e n, f (x - y) * ((1 + bennett (f (x - y)) * f (x - y)) * (cellVolume e)⁻¹ - bennett (f (x - y)) * ∫ (y_1 : Space) in region e n, hole (x - y_1) * f (y_1 - y))
    rw [← integral_sub_right (fun m x => by simp [hp m, shift periodic]) y]
    --> ⊢ ∫ (y_1 : Space) in region e n, ((cellVolume e)⁻¹ + bennett (f (y_1 - y)) * ((cellVolume e)⁻¹ * f (y_1 - y) + -1 * ∫ (y_2 : Space) in region e n, hole (y_1 - y - y_2) * f y_2 ∂volume)) * f (y_1 - y) = …
    congr with x
    --> x : Space
    --> ⊢ ((cellVolume e)⁻¹ + bennett (f (x - y)) * ((cellVolume e)⁻¹ * f (x - y) + -1 * ∫ (y_1 : Space) in region e n, hole (x - y - y_1) * f y_1 ∂volume)) * f (x - y) = …
    rw [← integral_sub_right (fun m x => by simp [hp m, shift periodic]) y]
    --> ⊢ ((cellVolume e)⁻¹ + bennett (f (x - y)) * ((cellVolume e)⁻¹ * f (x - y) + -1 * ∫ (y_1 : Space) in region e n, hole (x - y - (y_1 - y)) * f (y_1 - y))) * f (x - y) = …
    simp only [sub_sub_sub_cancel_right]
    --> ⊢ ((cellVolume e)⁻¹ + bennett (f (x - y)) * ((cellVolume e)⁻¹ * f (x - y) + -1 * …)) * f (x - y) = f (x - y) * ((1 + bennett (f (x - y)) * f (x - y)) * (cellVolume e)⁻¹ - bennett (f (x - y)) * ∫ (y_1 : Space) in region e n, hole (x - y_1) * f (y_1 - y))
    ring

end Torus

open DominatedLimit in
/-- The bound on the moment converges as the tori grow, if the exchange holes do. -/
theorem tendsto_logMoment {n : ℕ → ℕ} [T : ∀ j, IsTorus e (n j)] (hn : Tendsto n atTop atTop)
    {hole' : ℕ → Space → ℝ} {hole : Space → ℝ} (h : BoundedLimit e n hole' hole) (hf : Falls f)
    (pos : ∀ x, 0 ≤ f x) (k : Kernel) (ρ η : ℝ) :
    Tendsto (fun j => logMoment (volume.restrict (region e (n j))) ρ (hole' j) (wrap e (n j) k)
        (wrap e (n j) f) η)
      atTop (𝓝 (logMoment volume ρ hole k f η)) := by
  have window := hf.localLimit (e := e) hn
  --> window : LocalLimit e n (fun j => wrap e (n j) f) f
  have ⟨kernel, bounded⟩ := And.intro ((falls k).localLimit (e := e) hn) (window.bounded hn)
  --> kernel : LocalLimit e n (fun j => wrap e (n j) ⇑k) ⇑k
  --> bounded : BoundedLimit e n (fun j => wrap e (n j) f) f
  have ⟨⟨C, _, hC⟩, ⟨B, _, hB⟩, D, _, hD⟩ := And.intro window.le (And.intro bounded.le h.le)
  --> C : ℝ;  left✝² : C ≥ 0
  --> hC : ∀ᶠ (j : ℕ) in atTop, ∀ (x : Space), ‖wrap e (n j) f x‖ ≤ C * wrap e (n j) falloff x;  B : ℝ
  --> left✝¹ : B ≥ 0;  hB : ∀ᶠ (j : ℕ) in atTop, ∀ (x : Space), ‖wrap e (n j) f x‖ ≤ B * 1;  D : ℝ
  --> left✝ : D ≥ 0;  hD : ∀ᶠ (j : ℕ) in atTop, ∀ (x : Space), ‖hole' j x‖ ≤ D * 1
  have ⟨_, _⟩ := And.intro window.continuous h.continuous
  -- Both terms are double integrals, to which we apply dominated convergence twice.
  --> left✝ : ∀ (j : ℕ), Continuous (wrap e (n j) f);  right✝ : ∀ (j : ℕ), Continuous (hole' j)
  have number (c : ℝ) := const (e := e) (n := n) (tendsto_const_nhds (x := c))
  --> number : ∀ (c : ℝ), BoundedLimit e n (fun j x => c) fun x => c
  have weight : BoundedLimit e n (fun j x => bennett (wrap e (n j) f x)) (bennett <| f ·) :=
    (number _).add (bounded.mul ((number _).add (bounded.mul (number _))))
  simp only [logMoment, sq]
  refine ((tendsto_integral hn (.mul ?_ ((kernel.bounded hn).mul kernel))).const_mul _).add
    (tendsto_integral hn
      (((number _).add (weight.mul (((number _).mul bounded).add ((number _).mul ?_)))).mul window))
  --> ⊢ BoundedLimit e n (fun j r => ∫ (x : Space) in region e (n j), hopPrice (wrap e (n j) f x) (wrap e (n j) f (x - r)) ∂volume) fun r => ∫ (x : Space), hopPrice (f x) (f (x - r)) ∂volume
  · refine integral hn (fun r x => ((continuous_hopPrice.tendsto _).comp
        ((window.tendsto x).prodMk_nhds (window.tendsto (x - r))) :)) (by fun_prop)
      (by simp [IsLatticePeriodic]) (C := C * (1 + 2 / 13 * (B * 1 + B * 1) ^ 2)) (by positivity) ?_
    --> ⊢ ∀ᶠ (j : ℕ) in atTop, ∀ (r x : Space), ‖…‖ ≤ C * (1 + 2 / 13 * (B * 1 + B * 1) ^ 2) * (wrap e (n j) falloff x + wrap e (n j) falloff (x - r))
    filter_upwards [hC, hB] with j hC hB r x
    --> j : ℕ;  hC : ∀ (x : Space), ‖wrap e (n j) f x‖ ≤ C * wrap e (n j) falloff x
    --> hB : ∀ (x : Space), ‖wrap e (n j) f x‖ ≤ B * 1;  r x : Space
    grw [norm_of_nonneg (hopPrice_nonneg ..), hopPrice, mul_right_comm, mul_add C, ← hC, ← hC,
      ← sq_abs (wrap .. - _), ← norm_eq_abs, norm_sub_le_of_le (hB _) (hB _)]
    --> ⊢ (√(wrap e (n j) f x) - √(wrap e (n j) f (x - r))) ^ 2 * (1 + 2 / 13 * (B * 1 + B * 1) ^ 2) ≤ (‖wrap e (n j) f x‖ + ‖wrap e (n j) f (x - r)‖) * (1 + 2 / 13 * (B * 1 + B * 1) ^ 2)
    gcongr
    --> ⊢ (√(wrap e (n j) f x) - √(wrap e (n j) f (x - r))) ^ 2 ≤ ‖wrap e (n j) f x‖ + ‖wrap e (n j) f (x - r)‖
    simp only [sub_sq', sq_sqrt, norm_of_nonneg, wrap_nonneg pos, sub_le_self_iff]
    --> ⊢ 0 ≤ 2 * √(wrap e (n j) f x) * √(wrap e (n j) f (x - r))
    positivity
  --> ⊢ DominatedLimit e n (fun x x_1 => 1) (fun j x => ∫ (y : Space) in region e (n j), hole' j (x - y) * wrap e (n j) f y ∂volume) fun x => ∫ (y : Space), hole (x - y) * f y ∂volume
  · refine integral hn (fun r x => (h.tendsto _).mul (window.tendsto x)) (by fun_prop)
      (fun j r =>
        ⟨fun m x => by simp [← h.periodic j m (r - x - latticeVector e (n j) m), ← sub_sub],
          fun m x => by simp [add_sub_right_comm, h.periodic j m]⟩)
      (C := D * C) (by positivity) ?_
    --> ⊢ ∀ᶠ (j : ℕ) in atTop, ∀ (r x : Space), ‖hole' j (r - x) * wrap e (n j) f x‖ ≤ D * C * (wrap e (n j) falloff x + wrap e (n j) falloff (x - r))
    filter_upwards [hC, hD] with j hC hD r x
    --> j : ℕ;  hC : ∀ (x : Space), ‖wrap e (n j) f x‖ ≤ C * wrap e (n j) falloff x
    --> hD : ∀ (x : Space), ‖hole' j x‖ ≤ D * 1;  r x : Space
    grw [norm_mul, hD, hC, ← (wrap_falloff_pos (x - r)).le, mul_one, add_zero, mul_assoc]

end Jellium.Brake

end

end Jellium.Upper.Brake.Tails

section Jellium.Upper.Brake.Energy

/-!
# The kick, the move and a brake give an upper bound

`Phase.lean` bounds the cost of a brake for any states whose two-body density matrices converge, and
which seldom have crowds. Here we show that the kicked and moved Fermi seas are such states. The
brake leaves their Coulomb energy alone, so the tiling argument applies as it does without one.

## Main statement

* `not_isLowerBound_braked` bounds the energy of jellium by that of the kicked and moved sea, plus a
  linear function of its kinetic energy and its two-body density matrix, plus the risk of crowds.
-/

open MeasureTheory Filter Topology Finset Real Jellium.Math Jellium.Kick
open Matrix (vecCons)
open scoped Shortcuts Pointwise

noncomputable section

namespace Jellium.Brake

variable {e : Fin 3 → Space} {W : Weight Space} {J : Bool → Bool → Space → ℝ} {n N : ℕ}

/-- A two-body density matrix, after both electrons have moved. -/
def moved (W : Weight Space) (Γ : Dipole → Dipole → ℂ) (A B : Dipole) : ℂ :=
  conjugateBy W (fun A => conjugateBy W (Γ A) B) A

/-- If bounded density matrices converge, then so do the moved ones. -/
theorem tendsto_moved {Γ' : ℕ → Dipole → Dipole → ℂ} {Γ : Dipole → Dipole → ℂ} {C : ℝ}
    (hc : ∀ j, Continuous fun p : Dipole × Dipole => Γ' j p.1 p.2)
    (le : ∀ᶠ j in atTop, ∀ A B, ‖Γ' j A B‖ ≤ C) (h : ∀ A B, Tendsto (Γ' · A B) atTop (𝓝 (Γ A B)))
    (A B : Dipole) : Tendsto (fun j => moved W (Γ' j) A B) atTop (𝓝 (moved W Γ A B)) :=
  Weight.tendsto_avg _ (le.mono fun j le =>
    ⟨(W.pair.continuous_avg (F := fun p q => Γ' j (A - p) (B - q)) (by fun_prop)
        fun _ _ => le ..).measurable,
      fun _ => Weight.norm_avg_le _ fun _ => le ..⟩) fun _ =>
        Weight.tendsto_avg _
          (le.mono fun j le => ⟨Continuous.measurable (by fun_prop), fun _ => le ..⟩) fun _ => h ..

/-- The two-body density matrix of a moved state is the moved density matrix. The moves of all the
other electrons cancel, since they are unitary. -/
theorem torusInner_convolve_pair [T : IsTorus e n] (hW : W.IsUnitary) {Φ : Config (N + 2) → ℂ}
    (h : IsTorusFunction e n Φ) (σ τ : Bool) (A B : Dipole) :
    letI Γ (Φ : Config (N + 2) → ℂ) (A B : Dipole) :=
      torusInner e n (fun z => Φ (vecCons (A.1, σ) (vecCons (B.1, τ) z)))
        fun z => Φ (vecCons (A.2, σ) (vecCons (B.2, τ) z))
    Γ (convolve (fun _ => W) Φ) A B = moved W (Γ Φ) A B := by
  have eq := ManyBody.OneBody.densityMatrix_each
    (isIsometry_spinConvolution T.volume_pos T.size_pos fun _ => hW)
    h.inDomain h.inDomain (add_comm N 2) ![(A.1, σ), (B.1, τ)] ![(A.2, σ), (B.2, τ)]
  --> eq : ManyBody.densityMatrix (electronMeasure (region e n)) ⋯ ((spinConvolution fun x => W).each Φ) ((spinConvolution fun x => W).each Φ) ![(A.1, σ), (B.1, τ)] ![(A.2, σ), (B.2, τ)] = (spinConvolution fun x => W).conjugate (ManyBody.densityMatrix (electronMeasure (region e n)) ⋯ Φ Φ) ![(A.1, σ), (B.1, τ)] ![(A.2, σ), (B.2, τ)]
  simp only [ManyBody.OneBody.conjugate, ManyBody.densityMatrix, Matrix.tail_cons,
    Matrix.cons_vecAppend, Matrix.empty_vecAppend] at eq
  exact eq

section Torus

variable {K : Bool → Finset (Fin 3 → ℤ)} (hK : IsFilling e n K) (hJ : IsTorusJastrow e n J)
  (hW : W.IsUnitary) (q : Fin (N + 2) ≃ Σ s, K s)

/-! ### One torus -/

include hK hJ in
theorem isTorusFunction_kicked : IsTorusFunction e n (kicked J (seaState e n q)) :=
  have ⟨_, sea⟩ := hK.isPeriodicState q
  isTorusFunction_of_periodic hK.volume_pos hK.size_pos
    ((hJ.isFermionic_kicked sea.1).smooth · |>.continuous) (hJ.periodic_kicked sea.periodic)

/-- The kicked and moved sea on one torus. -/
@[reducible]
def movedSea : State e where
  Ψ := convolve (fun _ => W) (kicked J (seaState e n q))
  γ A B := cellVolume e • ∑ σ, ∑ τ, moved W (torusGamma₂ e n K J σ τ) A B
  n := n
  M := N
  up := #(K true)
  torus := ⟨hK.volume_pos, hK.size_pos⟩
  card := (hK.isPeriodicState q).choose_spec.card
  fermionic := isFermionic_convolve hK.volume_pos hK.size_pos
    (hJ.isFermionic_kicked (isFermionic_seaState q)) (isTorusFunction_kicked hK hJ q).periodic _
  periodic := ((isTorusFunction_kicked hK hJ q).convolve _).periodic
  normalised := by
    --> ⊢ ∫ (z : Fin (N + 2) → Electron), ‖convolve (fun x => W) (kicked J (seaState e n q)) z‖ ^ 2 ∂configMeasure (region e n) = 1
    have h := isTorusFunction_kicked hK hJ q
    --> h : IsTorusFunction e n (kicked J (seaState e n q))
    simpa only [torusInner_self, Complex.ofReal_inj, kicked, norm_mul, norm_cis, one_mul,
        (hK.isPeriodicState q).choose_spec.normalised] using
      h.torusInner_convolve hK.volume_pos hK.size_pos (fun _ => hW) h
  uniform y A B := by
    --> ⊢ cellVolume e • ∑ σ, ∑ τ, moved W (torusGamma₂ e n K J σ τ) A B = (cellVolume e * ((↑N + 2) * (↑N + 1))) • ∑ σ, ∑ τ, torusInner e n (fun z => convolve (fun x => W) (kicked J (seaState e n q)) (vecCons (y + A.1, σ) (vecCons (y + B.1, τ) z))) fun z => convolve (fun x => W) (kicked J (seaState e n q)) (vecCons (y + A.2, σ) (vecCons (y + B.2, τ) z))
    have : IsTorus e n := ⟨hK.volume_pos, hK.size_pos⟩
    rw [mul_smul]
    --> ⊢ … = cellVolume e • ((↑N + 2) * (↑N + 1)) • …
    refine congrArg _ ?_
    --> ⊢ ∑ σ, ∑ τ, moved W (torusGamma₂ e n K J σ τ) A B = ((↑N + 2) * (↑N + 1)) • ∑ σ, ∑ τ, torusInner e n (fun z => convolve (fun x => W) (kicked J (seaState e n q)) (vecCons (y + A.1, σ) (vecCons (y + B.1, τ) z))) fun z => convolve (fun x => W) (kicked J (seaState e n q)) (vecCons (y + A.2, σ) (vecCons (y + B.2, τ) z))
    simp only [torusInner_convolve_pair hW (isTorusFunction_kicked hK hJ q) _ _ (_, _) (_, _),
      moved, conjugateBy, smul_sum, Complex.real_smul, ← Weight.avg_const_mul]
    push_cast
    congr! 6
    --> x✝³ : Bool;  a✝¹ : x✝³ ∈ univ;  x✝² : Bool;  a✝ : x✝² ∈ univ;  x✝¹ x✝ : Space × Space
    --> ⊢ torusGamma₂ e n K J x✝³ x✝² (A - x✝¹) (B - x✝) = (↑N + 2) * (↑N + 1) * torusInner e n (fun z => kicked J (seaState e n q) (vecCons (((y + A.1, y + A.2) - x✝¹).1, x✝³) (vecCons (((y + B.1, y + B.2) - x✝).1, x✝²) z))) fun z => kicked J (seaState e n q) (vecCons (((y + A.1, y + A.2) - x✝¹).2, x✝³) (vecCons (((y + B.1, y + B.2) - x✝).2, x✝²) z))
    rw [hJ.torusInner_kicked _ _ _ _ hK q, ← hJ.torusGamma₂_translate _ _ _ _ hK y]
    --> ⊢ torusGamma₂ e n K J x✝³ x✝² (y + (A - x✝¹).1, y + (A - x✝¹).2) (y + (B - x✝).1, y + (B - x✝).2) = torusGamma₂ e n K J x✝³ x✝² ((y + A.1, y + A.2) - x✝¹) ((y + B.1, y + B.2) - x✝)
    congr 1 <;> simp [Prod.ext_iff, add_sub_assoc]

/-- After a brake, the state still has the hole of the moved sea. Only its kinetic energy
changes. -/
theorem hasPeriodicState_phased {u : Kernel} {t : ℝ} (even : mirror u = u)
    (ht : torusKinetic e n ((movedSea hK hJ hW q).phased u) ≤ t) :
    HasPeriodicState e n #(K true) t (smearedHole e (fun _ => W) (torusConnected e n K J)) := by
  let S := movedSea hK hJ hW q
  have size (z) : ‖S.phased u z‖ = ‖S.Ψ z‖ := by
    rw [State.phased, kicked, norm_mul, norm_cis, one_mul]
  refine IsPeriodicState.hasPeriodicState
    ⟨S.isFermionic_phased even, S.card,
      (S.isTorusJastrow even).periodic_kicked S.periodic, by simpa only [size] using S.normalised,
      fun x y => .trans ?_
        ((hJ.areUniform hK).re_sum_avg (fun _ => hW) hK.volume_pos hK.sum_torusGamma₁ x y)⟩
    hK.volume_pos ht
  --> x y : Space
  --> ⊢ torusPairDensity e n (State.phased u S) x y = (∑ σ, ∑ τ, W.pair.avg fun p => W.pair.avg fun q => torusGamma₂ e n K J σ τ (x - p.1, x - p.2) (y - q.1, y - q.2)).re
  simp only [torusPairDensity, size, ← hJ.torusInner_kicked _ _ _ _ hK q]
  exact (isTorusFunction_kicked hK hJ q).torusPairDensity_convolve
    (fun _ => hW) hK.volume_pos hK.size_pos x y

end Torus

/-! ### Growing tori -/

/-- On large tori, the exponential moments of these states obey the bound `logMoment`, for seas with
the Fermi momenta `kF` and hops with the amplitudes `k`. -/
def HasTails (S : ℕ → State e) (kF : Bool → ℝ) (k : Kernel) : Prop :=
  ∀ (f : Space → ℝ) (peak η L : ℝ),
    Falls f → (∀ x, f x ∈ Set.Icc 0 peak) → 0 < η → (1 + η) * peak < 5 / 2 →
    logMoment volume (cellVolume e)⁻¹ (∑ σ, fermiKernel (kF σ) · ^ 2) k ((1 + η) * f ·) η < L →
    ∀ᶠ j in atTop, ∀ y,
      ∫ z, exp (∑ i, wrap e (S j).n f ((z i).1 - y)) * ‖(S j).Ψ z‖ ^ 2 ∂(S j).all ≤ exp L

variable {kF : Bool → ℝ} {V : Space → ℂ} {k : Kernel} (hV : IsSymbol V) (hk : Generates k V)
include hk

section Sequence

variable {K : ℕ → Bool → Finset (Fin 3 → ℤ)} {J' : ℕ → Bool → Bool → Space → ℝ} {n N : ℕ → ℕ}
  (hK : ∀ j, IsFilling e (n j) (K (n j))) (hJ : ∀ j, IsTorusJastrow e (n j) (J' (n j)))
  (q : ∀ j, Fin (N j + 2) ≃ Σ s, K (n j) s) (hn : Tendsto n atTop atTop)
  (seas : IsSeaSequence e kF K)
include hn seas

/-- The moved seas obey the bound on the moments in all of space, since their exchange holes
converge. -/
theorem hasTails_movedSea : HasTails (fun j => movedSea (hK j) (hJ j) hV.isUnitary (q j)) kF k := by
  intro f peak η L hf range hη lt hL
  --> f : Space → ℝ;  peak η L : ℝ;  hf : Falls f;  range : ∀ (x : Space), f x ∈ Set.Icc 0 peak;  hη : 0 < η
  --> lt : (1 + η) * peak < 5 / 2
  --> hL : logMoment volume (cellVolume e)⁻¹ (fun x => ∑ σ, fermiKernel (kF σ) x ^ 2) (⇑k) (fun x => (1 + η) * f x) η < L
  --> ⊢ ∀ᶠ (j : ℕ) in atTop, ∀ (y : Space), ∫ (z : Config (((fun j => movedSea ⋯ ⋯ ⋯ (q j)) j).M + 2)), rexp (∑ i, wrap e ((fun j => movedSea ⋯ ⋯ ⋯ (q j)) j).n f ((z i).1 - y)) * ‖((fun j => movedSea ⋯ ⋯ ⋯ (q j)) j).Ψ z‖ ^ 2 ∂((fun j => movedSea ⋯ ⋯ ⋯ (q j)) j).all ≤ rexp L
  have _ (j) : IsTorus e (n j) := ⟨(hK j).volume_pos, (hK j).size_pos⟩
  have more : 0 < 1 + η := by positivity
  have pos (x) := mul_nonneg more.le (range x).1
  --> pos : ∀ (x : Space), 0 ≤ (1 + η) * f x
  replace hf : Falls ((1 + η) * f ·) := ⟨hf.continuous.const_mul _,
    hf.le.elim fun C ⟨_, le⟩ =>
      ⟨‖1 + η‖ * C, by positivity, fun x => by grw [norm_mul, le, mul_assoc]⟩⟩
  -- The holes are at most the squared density.
  have hole (σ) : BoundedLimit e n (fun j r => ‖seaDensityMatrix e (n j) (K (n j) σ) r‖ ^ 2)
      (fermiKernel (kF σ) · ^ 2) := by
    refine ⟨fun r => by simpa using ((seas.kernel σ r).comp hn).norm.pow 2, by fun_prop,
      fun j m r => by simp only [periodic_seaDensityMatrix _ m], _,
      mul_self_nonneg (cellVolume e)⁻¹, .of_forall fun j r => ?_⟩
    --> j : ℕ;  r : Space
    --> ⊢ ‖‖seaDensityMatrix e (n j) (K (n j) σ) r‖ ^ 2‖ ≤ (cellVolume e)⁻¹ * (cellVolume e)⁻¹ * 1
    have ⟨he, _, _⟩ := hK j
    --> he : 0 < cellVolume e;  size_pos✝ : 0 < n j;  card✝ : ∑ s, #(K (n j) s) = n j ^ 3
    have h := norm_inner_le_norm (𝕜 := ℂ) (seaVec e (n j) (K (n j)) (r, σ))
      (seaVec e (n j) _ (0, σ))
    --> h : ‖inner ℂ (seaVec e (n j) (K (n j)) (r, σ)) (seaVec e (n j) (K (n j)) (0, σ))‖ ≤ ‖seaVec e (n j) (K (n j)) (r, σ)‖ * ‖seaVec e (n j) (K (n j)) (0, σ)‖
    simp only [inner_seaVec he, ite_true, sub_zero] at h
    --> h : ‖seaDensityMatrix e (n j) (K (n j) σ) r‖ ≤ …
    grw [norm_pow, norm_norm, h, mul_pow, (hK j).isFrame.norm_sq_le, (hK j).isFrame.norm_sq_le,
      mul_one]
  simp only [Fintype.sum_bool] at hL
  -- On a large torus, the wrapped exponent stays below `5 / 2`.
  --> hL : logMoment volume (cellVolume e)⁻¹ (fun x => fermiKernel (kF true) x ^ 2 + fermiKernel (kF false) x ^ 2) (⇑k) (fun x => (1 + η) * f x) η < L
  filter_upwards [(tendsto_logMoment hn
        ((hole true).add (hole false)) hf pos k _ η).eventually_le_const hL,
      hn.eventually (hf.eventually_wrap_le seas.volume_pos (fun x => by grw [(range x).2]) lt)]
    with j hL le y
  --> j : ℕ
  --> hL : logMoment (volume.restrict (region e (n j))) (cellVolume e)⁻¹ (fun x => ‖seaDensityMatrix e (n j) (K (n j) true) x‖ ^ 2 + ‖seaDensityMatrix e (n j) (K (n j) false) x‖ ^ 2) (wrap e (n j) ⇑k) (wrap e (n j) fun x => (1 + η) * f x) η ≤ L
  --> le : ∀ (x : Space), wrap e (n j) (fun x => (1 + η) * f x) x ≤ 5 / 2;  y : Space
  --> ⊢ ∫ (z : Config (N j + 2)), rexp (∑ i, wrap e (n j) f ((z i).1 - y)) * ‖convolve (fun x => hV.weight) (kicked (J' (n j)) (seaState e (n j) (q j))) z‖ ^ 2 ∂(movedSea ⋯ ⋯ ⋯ (q j)).all ≤ rexp L
  refine .trans ?_ ((moment_moved_le hV hk (hK j) (hJ j) (q j) hη
    (fun x => ⟨wrap_nonneg pos x, le x⟩) (periodic_wrap _) hf.continuous_wrap y).trans
    (by simpa only [Fintype.sum_bool, exp_le_exp]))
  --> ⊢ … ≤ ∫ (z : Fin (N j + 2) → Electron), rexp ((1 + η)⁻¹ * ∑ i, wrap e (n j) (fun x => (1 + η) * f x) ((z i).1 - y)) * ‖convolve (fun x => hV.weight) (kicked (J' (n j)) (seaState e (n j) (q j))) z‖ ^ 2 ∂configMeasure (region e (n j))
  simp only [wrap, tsum_mul_left, ← mul_sum, inv_mul_cancel_left₀ more.ne', le_rfl]

/-- The moved seas satisfy all the assumptions of the general inequality. -/
theorem converges_movedSea (phases : IsJastrowSequence e J' J) {t : ℝ}
    (kinetic : ∀ᶠ j in atTop, (movedSea (hK j) (hJ j) hV.isUnitary (q j)).kinetic ≤ t) :
    Converges (fun j => movedSea (hK j) (hJ j) hV.isUnitary (q j))
      fun A B => cellVolume e • ∑ σ, ∑ τ, moved hV.weight (kickedGamma₂ kF J σ τ) A B := by
  obtain ⟨L, hL⟩ := phases.exists_integral_abs_le seas.volume_pos
  --> L : ℝ;  hL : ∀ᶠ (n : ℕ) in atTop, ∀ (σ τ : Bool), ∫ (r : Space) in region e n, |J' n σ τ r| ≤ L
  obtain ⟨_, C, hC⟩ := exists_norm_torusGamma_le e L
  --> C : ℝ
  --> hC : ∀ (n : ℕ) (K : Bool → Finset (Fin 3 → ℤ)) (J : Bool → Bool → Space → ℝ), IsFilling e n K → IsTorusJastrow e n J → (∀ (σ τ : Bool), ∫ (r : Space) in region e n, |J σ τ r| ≤ L) → (∀ (σ : Bool) (d : Dipole), ‖torusGamma₁ e n K J σ d‖ ≤ w✝) ∧ ∀ (σ τ : Bool) (d d' : Dipole), ‖torusGamma₂ e n K J σ τ d d'‖ ≤ C
  replace hC := (hn.eventually hL).mono fun j h => (hC _ _ _ (hK j) (hJ j) h).2
  -- Any finite bound will do for the moment of the number of neighbours.
  --> hC : ∀ᶠ (x : ℕ) in atTop, ∀ (σ τ : Bool) (d d' : Dipole), ‖torusGamma₂ e (n x) (K (n x)) (J' (n x)) σ τ d d'‖ ≤ C
  have tails := hasTails_movedSea hV hk hK hJ q hn seas falloff 1 1 _ falls_falloff
    (fun x => ⟨(falloff_pos x).le, falloff_le_one x⟩) one_pos (by norm_num) (lt_add_one _)
  --> tails : ∀ᶠ (j : ℕ) in atTop, ∀ (y : Space), ∫ (z : Config (((fun j => movedSea ⋯ ⋯ ⋯ (q j)) j).M + 2)), rexp (∑ i, wrap e ((fun j => movedSea ⋯ ⋯ ⋯ (q j)) j).n falloff ((z i).1 - y)) * ‖((fun j => movedSea ⋯ ⋯ ⋯ (q j)) j).Ψ z‖ ^ 2 ∂((fun j => movedSea ⋯ ⋯ ⋯ (q j)) j).all ≤ rexp (logMoment volume (cellVolume e)⁻¹ (fun x => ∑ σ, fermiKernel (kF σ) x ^ 2) (⇑k) (fun x => (1 + 1) * falloff x) 1 + 1)
  refine ⟨⟨⟨t, kinetic⟩, _,
      tails.mono fun j h x => (mul_le_mul_of_nonneg_left (h x) (exp_nonneg 2)).trans_eq' ?_⟩,
    hn, fun A B => ?_, _,
    hC.mono fun j h A B => (norm_smul_le ..).trans (mul_le_mul_of_nonneg_left
      (norm_sum_le_of_le _ fun σ _ => norm_sum_le_of_le _ fun τ _ =>
        Weight.norm_avg_le _ fun _ => Weight.norm_avg_le _ fun _ => h σ τ _ _) (norm_nonneg _))⟩
  --> j : ℕ
  --> h : ∀ (y : Space), ∫ (z : Config (((fun j => movedSea ⋯ ⋯ ⋯ (q j)) j).M + 2)), rexp (∑ i, wrap e ((fun j => movedSea ⋯ ⋯ ⋯ (q j)) j).n falloff ((z i).1 - y)) * ‖((fun j => movedSea ⋯ ⋯ ⋯ (q j)) j).Ψ z‖ ^ 2 ∂((fun j => movedSea ⋯ ⋯ ⋯ (q j)) j).all ≤ rexp (logMoment volume (cellVolume e)⁻¹ (fun x => ∑ σ, fermiKernel (kF σ) x ^ 2) (⇑k) (fun x => (1 + 1) * falloff x) 1 + 1)
  --> x : Space
  --> ⊢ rexp 2 * ∫ (z : Config (((fun j => movedSea ⋯ ⋯ ⋯ (q j)) j).M + 2)), rexp (∑ i, wrap e ((fun j => movedSea ⋯ ⋯ ⋯ (q j)) j).n falloff ((z i).1 - x)) * ‖((fun j => movedSea ⋯ ⋯ ⋯ (q j)) j).Ψ z‖ ^ 2 ∂((fun j => movedSea ⋯ ⋯ ⋯ (q j)) j).all = ∫ (z : Config ((movedSea ⋯ ⋯ ⋯ (q j)).M + 2)), rexp ((movedSea ⋯ ⋯ ⋯ (q j)).nearbyCount z x) * ‖(movedSea ⋯ ⋯ ⋯ (q j)).Ψ z‖ ^ 2 ∂(movedSea ⋯ ⋯ ⋯ (q j)).all
  · simp only [State.nearbyCount, exp_add, mul_assoc, integral_const_mul]
  --> A B : Dipole  ⊢ Tendsto (fun x => (movedSea ⋯ ⋯ ⋯ (q x)).γ A B) atTop (𝓝 (cellVolume e • …))
  refine (tendsto_finsetSum _ fun σ _ => tendsto_finsetSum _ fun τ _ => ?_).const_smul _
  --> σ : Bool;  x✝¹ : σ ∈ univ;  τ : Bool;  x✝ : τ ∈ univ
  --> ⊢ Tendsto (fun x => moved hV.weight (torusGamma₂ e (n x) (K (n x)) (J' (n x)) σ τ) A B) atTop (𝓝 (moved hV.weight (kickedGamma₂ kF J σ τ) A B))
  exact tendsto_moved (fun j => (hJ j).continuous_torusGamma₂ σ τ (hK j)) (hC.mono fun _ h => h σ τ)
    (fun _ _ => (seas.tendsto_torusGamma₂ phases σ τ _ _).comp hn) A B

end Sequence

/-- **The kick, the move and a brake give an upper bound**, at any polarisation. Lengths are `c`
times what they are in atomic units, and we apply the part `x` of the phase `v ⋆ D.root`. The
numbers `t`, `b` and `R` bound the kinetic energy before the brake, the value of its form for pairs,
and the risk of crowds. -/
theorem not_isLowerBound_braked {M : Bool → ℕ → ℕ} {D : Design} {v : Kernel} {F : Form}
    {c x κ t b R E : ℝ} (hc : 0 < c) (hx : x ∈ Set.Icc 0 1) (hM : IsPolarisation (c • e) M kF)
    (hJ : IsJastrow J) (h : D.Admits (cellVolume (c • e))⁻¹ v F κ)
    (kinetic : cellVolume (c • e) * (∑ s, kF s ^ 5 / (20 * π ^ 2) + kickedKinetic kF J) ≤ t)
    (pairs : ∀ b' > b, ∃ᶠ step in 𝓝[>] 0,
      F.value (pairIntegral fun A B =>
        cellVolume (c • e) • ∑ σ, ∑ τ, moved hV.weight (kickedGamma₂ kF J σ τ) A B) step ≤ b')
    (risk : ∀ S : ℕ → State (c • e),
      HasTails S kF k → ∀ᶠ j in atTop, (S j).mean (D.risk (c • e) (S j).n) ≤ R)
    (total : c ^ 2 * ((1 - x) * t + x * D.bound (cellVolume (c • e))⁻¹ F κ t b R) +
      c * cellVolume (c • e) * kickedPotential kF J (fun _ => hV.weight) < E) :
    ¬IsLowerBound e (M true) E := by
  -- Put the kick and the seas on growing tori, and leave a margin `ε` in each bound.
  obtain ⟨J', phases⟩ := hJ.exists_sequence hM.volume_pos
  --> J' : ℕ → Bool → Bool → Space → ℝ;  phases : IsJastrowSequence (c • e) J' J
  obtain ⟨K, t', seas, limit, states⟩ := hM.exists_torusKinetic_le phases.isForceSequence
  --> K : ℕ → Bool → Finset (Fin 3 → ℤ);  t' : ℕ → ℝ;  seas : IsSeaSequence (c • e) kF K
  --> limit : Tendsto t' atTop (𝓝 (cellVolume (c • e) * (∑ s, kF s ^ 5 / (20 * π ^ 2) + kickedKinetic kF J)))
  --> states : ∀ᶠ (n : ℕ) in atTop, #(K n true) = M true n ∧ ∃ N q, torusKinetic (c • e) n (kicked (J' n) (seaState (c • e) n q)) ≤ t' n
  obtain ⟨ε, pos, total⟩ := ((Continuous.tendsto'
    (f := fun ε =>
      c ^ 2 * ((1 - x) * (t + ε) + x * (D.bound (cellVolume (c • e))⁻¹ F κ (t + ε) (b + ε) R + ε)))
    (by unfold Design.bound; fun_prop) 0 _ (by simp)).add_const _
    |>.eventually_lt_const total).exists_gt
  --> ε : ℝ;  pos : 0 < ε
  --> total : (c ^ 2 * ((1 - x) * (t + ε) + x * (D.bound (cellVolume (c • e))⁻¹ F κ (t + ε) (b + ε) R + ε)) + …) < E
  have more (x : ℝ) := lt_add_of_pos_right x pos
  --> more : ∀ (x : ℝ), x < x + ε
  obtain ⟨first, large⟩ := eventually_atTop.1 (seas.filling.and
    (phases.torus.and ((limit.eventually_le_const (kinetic.trans_lt (more t))).and states)))
  --> first : ℕ
  --> large : ∀ (b : ℕ), first ≤ b → IsFilling (c • e) b (K b) ∧ IsTorusJastrow (c • e) b (J' b) ∧ t' b ≤ t + ε ∧ #(K b true) = M true b ∧ ∃ N q, torusKinetic (c • e) b (kicked (J' b) (seaState (c • e) b q)) ≤ t' b
  choose hK hJ' le card N q ht using fun j => large (j + first) le_add_self
  --> hK : ∀ (j : ℕ), IsFilling (c • e) (j + first) (K (j + first))
  --> hJ' : ∀ (j : ℕ), IsTorusJastrow (c • e) (j + first) (J' (j + first))
  --> le : ∀ (j : ℕ), t' (j + first) ≤ t + ε;  card : ∀ (j : ℕ), #(K (j + first) true) = M true (j + first)
  --> N : ℕ → ℕ;  q : (j : ℕ) → Fin (N j + 2) ≃ (s : Bool) × ↥(K (j + first) s)
  --> ht : ∀ (j : ℕ), torusKinetic (c • e) (j + first) (kicked (J' (j + first)) (seaState (c • e) (j + first) (q j))) ≤ t' (j + first)
  have hn := tendsto_add_atTop_nat first
  -- The move doesn't change the kinetic energy.
  --> hn : Tendsto (fun a => a + first) atTop atTop
  replace kinetic : ∀ᶠ j in atTop, (movedSea (hK j) (hJ' j) hV.isUnitary (q j)).kinetic ≤ t + ε :=
    .of_forall fun j => (torusKinetic_convolve hM.volume_pos (hK j).size_pos
      ((hJ' j).isFermionic_kicked (isFermionic_seaState _))
      (isTorusFunction_kicked (hK j) (hJ' j) _).periodic fun _ => hV.isUnitary).trans_le
      ((ht j).trans (le j))
  -- The holes are those without a brake, so only the new kinetic energy remains to be bounded.
  refine (seas.isClusteredLimit phases).not_isLowerBound hc hM.volume_pos
    tendsto_const_nhds ?_ total
  --> ⊢ ∀ᶠ (n : ℕ) in atTop, HasPeriodicState (c • e) n (M true n) ((1 - x) * (t + ε) + x * (D.bound (cellVolume (c • e))⁻¹ F κ (t + ε) (b + ε) R + ε)) (smearedHole (c • e) (fun x => hV.weight) (torusConnected (c • e) n (K n) (J' n)))
  rw [← map_add_atTop_eq_nat first]
  --> ⊢ ∀ᶠ (n : ℕ) in Filter.map (fun a => a + first) atTop, …
  have even : mirror (v ⋆ D.root) = v ⋆ D.root := by simp [h.symmetric, D.even]
  replace risk := risk _ (hasTails_movedSea hV hk hK hJ' q hn seas)
  --> risk : ∀ᶠ (j : ℕ) in atTop, ((movedSea ⋯ ⋯ ⋯ (q j)).mean fun z => Window.risk (c • e) (movedSea ⋯ ⋯ ⋯ (q j)).n z D.toWindow) ≤ R
  exact (((converges_movedSea hV hk hK hJ' q hn seas phases kinetic).eventually_phased_le h kinetic
    (pairs _ (more b)) risk (more _)).and kinetic).mono fun j ht =>
      (card j ▸ hasPeriodicState_phased (hK j) (hJ' j) hV.isUnitary (q j) (by rw [map_smul, even])
        ((State.torusKinetic_phased_smul _ even hx).trans
          (add_le_add (mul_le_mul_of_nonneg_left ht.2 (sub_nonneg.2 hx.2))
            (mul_le_mul_of_nonneg_left ht.1 hx.1))) :)

end Jellium.Brake

end

end Jellium.Upper.Brake.Energy

section Jellium.Upper.Brake.Gaussians

/-!
# The risk of a crowd, for Gaussian windows

The risk needs an exponential moment under the window `alarm`, which is a sum of Gaussians. By
convexity, we may test each of them by itself, with a larger weight. For a single Gaussian, the
bound of `Tails.lean` has a closed form. It needs only two numbers: the slope of the sea's structure
factor, and the integral of the squared velocity of the move.

## Main statements

* `logMoment_heat_le` is that closed form.
* `Window.mean_risk_le` bounds the mean of the risk by such moments.
* `Design.sum_potential` simplifies the pair potential of `Stein.lean`, for a central force.
-/

open MeasureTheory Finset Real Jellium.Math Jellium.Kick
open scoped Shortcuts

noncomputable section

namespace Jellium.Brake

variable {a p σ τ m η ρ c C : ℝ} {hole : Space → ℝ}

/-- For a Gaussian `f` with a peak of at most `5 / 2`, a hop of the length `r` costs at most
`r² ∫ |∇√f|² / 3`. That is exact for short hops. -/
theorem integral_hopPrice_le (ha : 0 < a) (hp : p ∈ Set.Icc 0 (5 / 2)) (r : Space) :
    ∫ x, hopPrice (p * gaussian a x) (p * gaussian a (x - r)) ≤
      p * gaussianMass a * a / 2 * ‖r‖ ^ 2 := by
  -- A product of powers of two displaced Gaussians integrates to a power of `y`.
  let term (i j : ℕ) (x) := gaussian (a / 2) x ^ i * gaussian (a / 2) (x - r) ^ j
  set y := gaussian (a / 12) r with hy
  have power (a x) (n : ℕ) : gaussian a x ^ n = gaussian (n * a) x := by
    simp [gaussian, ← exp_nat_mul, mul_assoc]
  have each (i j n : ℕ) (h : i + j = 2 * n ∧ 0 < n ∧ n ∣ 3 * i * j) :
      ∫ x, term i j x = y ^ (3 * i * j / n) * (gaussianMass a / √n ^ 3) := by
    obtain ⟨sum, _, dvd⟩ := h
    --> sum : i + j = 2 * n;  left✝ : 0 < n;  dvd : n ∣ 3 * i * j
    replace sum : i * (a / 2) + j * (a / 2) = a * n := by
      rify at sum; /-> sum : ↑i + ↑j = 2 * ↑n -/ linear_combination a / 2 * sum
    simp only [term, y, power, sub_eq_add_neg]
    --> ⊢ ∫ (x : Space), gaussian (↑i * (a / 2)) x * gaussian (↑j * (a / 2)) (x + -r) = gaussian (↑(3 * i * j / n) * (a / 12)) r * (gaussianMass a / √↑n ^ 3)
    rw [integral_gaussian_mul_gaussian (sum ▸ by positivity), sum, gaussian_neg, gaussianMass,
      ← div_div π, sqrt_div' _ n.cast_nonneg, div_pow]
    --> ⊢ gaussian (↑i * (a / 2) * (↑j * (a / 2)) / (a * ↑n)) r * (√(π / a) ^ 3 / √↑n ^ 3) = …
    congr 2; push_cast [dvd]; /-> ⊢ ↑i * (a / 2) * (↑j * (a / 2)) / (a * ↑n) = 3 * ↑i * ↑j / ↑n * (a / 12) -/ field
  have int (i j) (h : 0 < i + j) : Integrable (term i j) := .of_integral_ne_zero <| by
    --> i j : ℕ;  h : 0 < i + j  ⊢ ∫ (a : Space), term i j a ≠ 0
    have pos : 0 < i * (a / 2) + j * (a / 2) := by rw [← add_mul, ← Nat.cast_add]; /-> ⊢ 0 < ↑(i + j) * (a / 2) -/ positivity
    simp [term, power, sub_eq_add_neg, integral_gaussian_mul_gaussian pos, (gaussian_pos ..).ne',
      (gaussianMass_pos pos).ne']
  -- The integrand is a sum of such terms, so its integral is a polynomial in `y`.
  have split (x) : hopPrice (p * gaussian a x) (p * gaussian a (x - r)) =
      ∑ i : Fin 3, p * ![1, -2, 1] i * term i (2 - i) x +
        ∑ i : Fin 7, 2 / 13 * p ^ 3 * ![1, -2, -1, 4, -1, -2, 1] i * term i (6 - i) x := by
    simp only [hopPrice,
      show ∀ x, gaussian a x = gaussian (a / 2) x ^ 2 by simp [power, mul_div_cancel₀],
      sqrt_mul hp.1, sqrt_sq (gaussian_pos ..).le, ← mul_sub, mul_pow, sq_sqrt hp.1]
    --> ⊢ p * (gaussian (a / 2) x - gaussian (a / 2) (x - r)) ^ 2 * (1 + 2 / 13 * (p ^ 2 * (gaussian (a / 2) x ^ 2 - gaussian (a / 2) (x - r) ^ 2) ^ 2)) = …
    simp [Fin.sum_univ_succ, term]; ring
  have ints (n) (c : Fin (n + 2) → ℝ) (i : Fin _) (_ : i ∈ univ) :=
    (int i (n + 1 - i) (by omega)).const_mul (c i)
  --> ints : ∀ (n : ℕ) (c : Fin (n + 2) → ℝ), ∀ i ∈ univ, Integrable (fun x => c i * term (↑i) (n + 1 - ↑i) x) volume
  rw [funext split,
    integral_add (integrable_finsetSum _ (ints 1 _)) (integrable_finsetSum _ (ints 5 _)),
    integral_finsetSum _ (ints 1 _), integral_finsetSum _ (ints 5 _)]
  --> ⊢ (∑ i, ∫ (a : Space), p * ![1, -2, 1] i * term (↑i) (1 + 1 - ↑i) a) + ∑ i, ∫ (a : Space), 2 / 13 * p ^ 3 * ![1, -2, -1, 4, -1, -2, 1] i * term (↑i) (5 + 1 - ↑i) a ≤ …
  simp (disch := decide) [Fin.sum_univ_succ, integral_const_mul, each _ _ 1, each _ _ 3]
  -- That polynomial is below the first two terms of the series of a logarithm.
  have ⟨_, _, _⟩ : 0 < y ∧ 0 ≤ 1 - y ∧ 0 < gaussianMass a :=
    ⟨gaussian_pos .., sub_nonneg.2 (gaussian_le_one (by positivity) r), gaussianMass_pos ha⟩
  have small : 0 ≤ 1 - y ^ 3 := by
    rw [hy, power, sub_nonneg]; /-> ⊢ gaussian (↑3 * (a / 12)) r ≤ 1 -/ exact gaussian_le_one (by positivity) r
  have series := sum_le_hasSum (range 2) (fun _ _ => by positivity)
    (hasSum_pow_div_log_of_abs_lt_one ((abs_of_nonneg small).trans_lt (by simp; /-> ⊢ 0 < y ^ 3 -/ positivity)))
  --> series : ∑ i ∈ range 2, (1 - y ^ 3) ^ (i + 1) / (↑i + 1) ≤ -log (1 - (1 - y ^ 3))  ⊢ (long)
  rw [sub_sub_cancel, log_pow, show log y = _ from log_exp _, sum_range_succ,
    sum_range_one] at series
  --> series : (1 - y ^ 3) ^ (0 + 1) / (↑0 + 1) + (1 - y ^ 3) ^ (1 + 1) / (↑1 + 1) ≤ -(↑3 * (-(a / 12) * ‖r‖ ^ 2))
  --> ⊢ (long)
  obtain ⟨_, high⟩ := hp
  --> left✝ : 0 ≤ p;  high : p ≤ 5 / 2  ⊢ (long)
  have factor : 32 / 39 * p ^ 2 / √3 ^ 3 ≤ 1 := by
    grw [high, ← le_sqrt_of_sq_le (by norm_num : (1.73 : ℝ) ^ 2 ≤ 3)]; /-> ⊢ 32 / 39 * (5 / 2) ^ 2 / 1.73 ^ 3 ≤ 1 -/ norm_num
  linear_combination p * gaussianMass a * (2 * series + (1 - y ^ 3) ^ 2 * factor +
    4 / 39 * p ^ 2 / √3 ^ 3 * (by positivity : 0 ≤
      (1 - y) ^ 3 * (6 * y ^ 6 + 15 * y ^ 5 + 27 * y ^ 4 + 34 * y ^ 3 + 30 * y ^ 2 + 15 * y + 5)))

/-- The integral of a heat kernel against the correlation of the density, in a sea whose density
waves have variances of at most `c q`. -/
theorem integral_hole_heat_le (pos : 0 < τ) (hi : Integrable hole)
    (slope : ∀ q ≠ 0, ρ - (hat (hole ·) q).re ≤ c * ‖q‖) :
    ρ * heat τ 0 - ∫ r, heat τ r * hole r ≤ c / (2 * π * τ) ^ 2 := by
  have moment : ∫ q : Space, ‖q‖ * gaussian τ q = 2 * π / τ ^ 2 := by
    have key := integral_rpow_mul_exp_neg_mul_rpow two_pos (q := 3) (by norm_num) pos
    --> key : ∫ (x : ℝ) in Set.Ioi 0, x ^ 3 * rexp (-τ * x ^ 2) = τ ^ (-(3 + 1) / 2) * (1 / 2) * Gamma ((3 + 1) / 2)
    refine (integral_fun_norm_addHaar _ fun r => r * exp (-τ * r ^ 2)).trans ?_
    --> ⊢ Module.finrank ℝ Space • volume.real (Metric.ball 0 1) • ∫ (y : ℝ) in Set.Ioi 0, y ^ (Module.finrank ℝ Space - 1) • (y * rexp (-τ * y ^ 2)) = 2 * π / τ ^ 2
    norm_num [← mul_assoc, ← pow_succ, Measure.real] at key ⊢
    --> key : ∫ (x : ℝ) in Set.Ioi 0, x ^ 3 * rexp (-(τ * x ^ 2)) = (τ ^ 2)⁻¹ * (1 / 2)
    --> ⊢ 3 * (ENNReal.ofReal (π * 4 / 3)).toReal * ∫ (y : ℝ) in Set.Ioi 0, y ^ 3 * rexp (-(τ * y ^ 2)) = 2 * π / τ ^ 2
    rw [key, ENNReal.toReal_ofReal (by positivity)]
    --> ⊢ 3 * (π * 4 / 3) * ((τ ^ 2)⁻¹ * (1 / 2)) = 2 * π / τ ^ 2
    field
  have int := (integrable_gaussian pos).ofReal.mul_bdd
    (continuous_hat hi.ofReal).aestronglyMeasurable (.of_forall (norm_hat_le _))
  -- Pass to wave vectors, where that bound applies.
  --> int : Integrable (fun x => ↑(gaussian τ x) * hat (fun x => ↑(hole x)) x) volume
  have parseval := congrArg RCLike.re (integral_kernel_mul (heat τ) hi.ofReal)
  --> parseval : RCLike.re (∫ (r : Space), ↑((heat τ) r) * ↑(hole r)) = RCLike.re (↑((2 * π) ^ 3)⁻¹ * ∫ (q : Space), (symbol (-q)) (heat τ) * hat (fun x => ↑(hole x)) q)
  have le := integral_mono_ae (((integrable_gaussian pos).mul_const ρ).sub' int.re)
    ((Integrable.of_integral_ne_zero (moment.trans_ne (by positivity))).const_mul c)
    ((volume.ae_ne 0).mono fun q hq => by
      --> q : Space;  hq : q ≠ 0
      --> ⊢ (fun a => gaussian τ a * ρ - RCLike.re (↑(gaussian τ a) * hat (fun x => ↑(hole x)) a)) q ≤ (fun x => c * (‖x‖ * gaussian τ x)) q
      simpa [sub_mul, mul_assoc, mul_comm (gaussian _ _)] using
        mul_le_mul_of_nonneg_right (slope q hq) (gaussian_pos _ q).le)
  --> le : ∫ (x : Space), gaussian τ x * ρ - RCLike.re (↑(gaussian τ x) * hat (fun x => ↑(hole x)) x) ≤ ∫ (x : Space), c * (‖x‖ * gaussian τ x)
  rw [integral_sub ((integrable_gaussian pos).mul_const ρ) int.re, integral_const_mul, moment,
    integral_mul_const, integral_gaussian_eq_mass pos, integral_re int,
    eq_div_of_mul_eq (gaussianMass_pos (by positivity)).ne' (gaussianMass_mul_dual pos)] at le
  --> le : (2 * π) ^ 3 / gaussianMass (4 * τ)⁻¹ * ρ - RCLike.re (∫ (x : Space), ↑(gaussian τ x) * hat (fun x => ↑(hole x)) x) ≤ c * (2 * π / τ ^ 2)
  simp only [symbol_heat pos, gaussian_neg, RCLike.re_to_complex, RCLike.ofReal_eq_complex_ofReal,
    Complex.re_ofReal_mul, ← Complex.ofReal_mul, integral_complex_ofReal,
    Complex.ofReal_re] at parseval le
  --> le : … - ….re ≤ c * (2 * π / τ ^ 2)
  --> parseval : ∫ (x : Space), (heat τ) x * hole x = ((2 * π) ^ 3)⁻¹ * (∫ (q : Space), ↑(gaussian τ q) * hat (fun x => ↑(hole x)) q).re
  rw [parseval, heat_apply pos, heatPeak, show gaussian _ 0 = 1 by simp [gaussian]]
  --> ⊢ ρ * ((gaussianMass (4 * τ)⁻¹)⁻¹ * 1) - ((2 * π) ^ 3)⁻¹ * (∫ (q : Space), ↑(gaussian τ q) * hat (fun x => ↑(hole x)) q).re ≤ c / (2 * π * τ) ^ 2
  linear_combination (norm := exact le_of_eq (by field)) ((2 * π) ^ 3)⁻¹ * le

/-- The covariance of the densities under two heat kernels depends only on the sum of their
times. -/
theorem covariance_heat (hσ : 0 < σ) (hτ : 0 < τ) (hi : Integrable hole) (ρ : ℝ) :
    letI F (x) := heat σ x * (ρ * heat τ x - ∫ y, hole (x - y) * heat τ y)
    Integrable F ∧ ∫ x, F x = ρ * heat (σ + τ) 0 - ∫ r, heat (σ + τ) r * hole r := by
  have twice (r) : ∫ x, heat σ x * heat τ (x - r) = heat (σ + τ) r := by
    simp only [← heat_convolution hσ hτ, convolution_apply, (isRadial_heat hτ).eq, norm_sub_rev r]
  have both := ((heat σ).integrable (μ := volume) |>.mul_prod hi).mul_bdd
    (g := fun p => heat τ (p.1 - p.2))
    (by fun_prop) (.of_forall fun _ => (heat τ).norm_le_seminorm ℝ _)
  --> both : Integrable (fun x => (heat σ) x.1 * hole x.2 * (heat τ) (x.1 - x.2)) (volume.prod volume)
  have square := (Integrable.of_integral_ne_zero
    ((twice 0).trans_ne (heat_pos (add_pos hσ hτ) 0).ne')).const_mul ρ
  --> square : Integrable (fun x => ρ * ((heat σ) x * (heat τ) (x - 0))) volume
  have split (x) : heat σ x * (ρ * heat τ x - ∫ y, hole (x - y) * heat τ y) =
      ρ * (heat σ x * heat τ (x - 0)) - ∫ r, heat σ x * hole r * heat τ (x - r) := by
    rw [← integral_sub_left_eq_self _ volume x]
    --> ⊢ (heat σ) x * (ρ * (heat τ) x - ∫ (x_1 : Space), hole (x - (x - x_1)) * (heat τ) (x - x_1)) = …
    simp only [sub_sub_cancel, sub_zero, mul_assoc, integral_const_mul]
    --> ⊢ (heat σ) x * (ρ * (heat τ) x - ∫ (x_1 : Space), hole x_1 * (heat τ) (x - x_1)) = ρ * ((heat σ) x * (heat τ) x) - (heat σ) x * ∫ (a : Space), hole a * (heat τ) (x - a)
    ring
  simp only [split]
  --> ⊢ Integrable (fun x => ρ * ((heat σ) x * (heat τ) (x - 0)) - ∫ (r : Space), (heat σ) x * hole r * (heat τ) (x - r)) volume ∧ ∫ (x : Space), ρ * ((heat σ) x * (heat τ) (x - 0)) - ∫ (r : Space), (heat σ) x * hole r * (heat τ) (x - r) = …
  refine ⟨square.sub both.integral_prod_left, ?_⟩
  --> ⊢ ∫ (x : Space), ρ * ((heat σ) x * (heat τ) (x - 0)) - ∫ (r : Space), (heat σ) x * hole r * (heat τ) (x - r) = ρ * (heat (σ + τ)) 0 - ∫ (r : Space), (heat (σ + τ)) r * hole r
  rw [integral_sub square both.integral_prod_left, integral_integral_swap both]
  --> ⊢ (∫ (a : Space), ρ * ((heat σ) a * (heat τ) (a - 0))) - ∫ (y : Space) (x : Space), (heat σ) (x, y).1 * hole (x, y).2 * (heat τ) ((x, y).1 - (x, y).2) = …
  simp only [mul_right_comm _ (hole _), integral_mul_const, integral_const_mul, twice]

/-- **The exponential moment of a Gaussian** with the mass `m`. The first term pays for the move,
the second is the mean, and the sum has the three covariances of Bennett's inequality. -/
theorem logMoment_heat_le {k : Kernel} (hτ : 0 < τ) (hm : 0 ≤ m) (hη : 0 < η)
    (le : m * heatPeak τ ≤ 5 / 2) (hi : Integrable hole)
    (slope : ∀ q ≠ 0, ρ - (hat (hole ·) q).re ≤ c * ‖q‖) (speed : ∫ r, ‖r‖ ^ 2 * k r ^ 2 ≤ C) :
    logMoment volume ρ hole k (m * heat τ ·) η ≤
      m * C / (8 * τ * η) + (m * ρ + ∑ n ∈ range 3,
        m ^ 2 * (m * heatPeak τ) ^ n / (if n = 0 then 2 else if n = 1 then 6 else 13) /
          √(n + 1) ^ 3 * (c / (2 * π * (τ / (n + 1) + τ)) ^ 2)) := by
  have peak := heatPeak_pos hτ
  --> peak : 0 < heatPeak τ
  refine add_le_add ?_ ?_
  --> ⊢ η⁻¹ * ∫ (r : Space), (∫ (x : Space), hopPrice ((fun x => m * (heat τ) x) x) ((fun x => m * (heat τ) x) (x - r)) ∂volume) * k r ^ 2 ∂volume ≤ m * C / (8 * τ * η)
  · have hop := integral_hopPrice_le (a := (4 * τ)⁻¹) (by positivity) ⟨by positivity, le⟩
    --> hop : ∀ (r : Space), ∫ (x : Space), hopPrice (m * heatPeak τ * gaussian (4 * τ)⁻¹ x) (m * heatPeak τ * gaussian (4 * τ)⁻¹ (x - r)) ≤ m * heatPeak τ * gaussianMass (4 * τ)⁻¹ * (4 * τ)⁻¹ / 2 * ‖r‖ ^ 2
    simp only [mul_assoc m, ← heat_apply hτ] at hop
    --> hop : ∀ (r : Space), ∫ (x : Space), hopPrice (m * (heat τ) x) (m * (heat τ) (x - r)) ≤ m * (heatPeak τ * gaussianMass (4 * τ)⁻¹ * (4 * τ)⁻¹) / 2 * ‖r‖ ^ 2
    have int : Integrable fun r => ‖r‖ ^ 2 * k r ^ 2 := by
      simpa [mul_assoc, sq] using (k.integrable_pow_mul volume 2).mul_bdd (g := (‖k ·‖))
        (by fun_prop) (.of_forall fun r => (norm_norm _).trans_le (k.norm_le_seminorm ℝ r))
    grw [integral_mono_of_nonneg (.of_forall fun r => by simp only [hopPrice]; /-> r : Space  ⊢ 0 r ≤ (∫ (x : Space), (√(m * (heat τ) x) - √(m * (heat τ) (x - r))) ^ 2 * (1 + 2 / 13 * (m * (heat τ) x - m * (heat τ) (x - r)) ^ 2) ∂volume) * k r ^ 2 -/ positivity)
        (int.const_mul (m / (8 * τ))) (.of_forall fun r => ?_),
      integral_const_mul, speed]
    --> ⊢ η⁻¹ * (m / (8 * τ) * C) ≤ m * C / (8 * τ * η)
    · exact le_of_eq (by ring)
    --> r : Space  ⊢ … ≤ (fun x => m / (8 * τ) * (‖x‖ ^ 2 * k x ^ 2)) r
    beta_reduce
    --> ⊢ (∫ (x : Space), hopPrice (m * (heat τ) x) (m * (heat τ) (x - r)) ∂volume) * k r ^ 2 ≤ m / (8 * τ) * (‖r‖ ^ 2 * k r ^ 2)
    grw [hop, ← inv_inv (gaussianMass _), ← heatPeak]
    --> ⊢ m * (heatPeak τ * (heatPeak τ)⁻¹ * (4 * τ)⁻¹) / 2 * ‖r‖ ^ 2 * k r ^ 2 ≤ m / (8 * τ) * (‖r‖ ^ 2 * k r ^ 2)
    exact le_of_eq (by field)
  -- The powers of a heat kernel are narrower ones.
  --> ⊢ ∫ (x : Space), (ρ + bennett ((fun x => m * (heat τ) x) x) * (ρ * (fun x => m * (heat τ) x) x + -1 * ∫ (y : Space), hole (x - y) * (fun x => m * (heat τ) x) y ∂volume)) * (fun x => m * (heat τ) x) x ∂volume ≤ m * ρ + …
  have narrow (n : ℕ) : 0 < τ / (n + 1) := by positivity
  have power (n : ℕ) (x) :
      heat (τ / (n + 1)) x = √(n + 1) ^ 3 * heatPeak τ * gaussian (4 * τ)⁻¹ x ^ (n + 1) := by
    simp only [heat_apply (narrow n), heatPeak, gaussianMass, div_inv_eq_mul, mul_div_assoc',
      sqrt_div' _ n.cast_add_one_pos.le, gaussian, ← exp_nat_mul]
    --> ⊢ ((√(π * (4 * τ)) / √(↑n + 1)) ^ 3)⁻¹ * rexp (-(4 * τ / (↑n + 1))⁻¹ * ‖x‖ ^ 2) = √(↑n + 1) ^ 3 * (√(π * (4 * τ)) ^ 3)⁻¹ * rexp (↑(n + 1) * (-(4 * τ)⁻¹ * ‖x‖ ^ 2))
    push_cast; /-> ⊢ … = … * rexp ((↑n + 1) * (-(4 * τ)⁻¹ * ‖x‖ ^ 2)) -/ field_simp
  choose int eq using fun n => covariance_heat (narrow n) hτ hi ρ
  --> int : ∀ (n : ℕ), Integrable (fun x => (heat (τ / (↑n + 1))) x * (ρ * (heat τ) x - ∫ (y : Space), hole (x - y) * (heat τ) y)) volume
  --> eq : ∀ (n : ℕ), ∫ (x : Space), (fun x => (heat (τ / (↑n + 1))) x * (ρ * (heat τ) x - ∫ (y : Space), hole (x - y) * (heat τ) y)) x = ρ * (heat (τ / (↑n + 1) + τ)) 0 - ∫ (r : Space), (heat (τ / (↑n + 1) + τ)) r * hole r
  grw [← sum_le_sum fun n _ => mul_le_mul_of_nonneg_left
    (integral_hole_heat_le (add_pos (narrow n) hτ) hi slope) (by positivity)]
  --> ⊢ … ≤ m * ρ + ∑ i ∈ range 3, (m ^ 2 * (m * heatPeak τ) ^ i / if i = 0 then 2 else if i = 1 then 6 else 13) / √(↑i + 1) ^ 3 * (ρ * (heat (τ / (↑i + 1) + τ)) 0 - ∫ (r : Space), (heat (τ / (↑i + 1) + τ)) r * hole r)
  simp only [← eq, ← integral_const_mul (_ / _)]
  --> ⊢ ∫ (x : Space), (ρ + bennett (m * (heat τ) x) * (ρ * (m * (heat τ) x) + -1 * ∫ (y : Space), hole (x - y) * (m * (heat τ) y) ∂volume)) * (m * (heat τ) x) ∂volume ≤ m * ρ + ∑ x ∈ range 3, ∫ (a : Space), (m ^ 2 * (m * heatPeak τ) ^ x / if x = 0 then 2 else if x = 1 then 6 else 13) / √(↑x + 1) ^ 3 * ((heat (τ / (↑x + 1))) a * (ρ * (heat τ) a - ∫ (y : Space), hole (a - y) * (heat τ) y))
  rw [← mul_one (m * ρ), ← integral_heat hτ, ← integral_const_mul, integral_heat hτ,
    ← integral_finsetSum _ fun n _ => (int n).const_mul _,
    ← integral_add
      ((heat τ).integrable.const_mul _) (integrable_finsetSum _ fun n _ => (int n).const_mul _)]
  --> ⊢ … ≤ ∫ (a : Space), m * ρ * (heat τ) a + ∑ i ∈ range 3, (m ^ 2 * (m * heatPeak τ) ^ i / if i = 0 then 2 else if i = 1 then 6 else 13) / √(↑i + 1) ^ 3 * ((heat (τ / (↑i + 1))) a * …) ∂volume
  refine le_of_eq (congrArg _ (funext fun x => ?_))
  --> x : Space
  --> ⊢ … = m * ρ * (heat τ) x + ∑ i ∈ range 3, … * ((heat (τ / (↑i + 1))) x * (ρ * (heat τ) x - ∫ (y : Space), hole (x - y) * (heat τ) y))
  simp only [power, mul_left_comm (hole _) m, integral_const_mul, heat_apply hτ x]
  simp [sum_range_succ, bennett]
  field

/-- **The mean of the risk.** Let its `alarm` be a mixture of the kernels `f`, blurred by `b`, with
weights `p` whose sum is below 1. Then it suffices to bound the exponential moment for each of these
kernels, by `exp (L g)`. -/
theorem Window.mean_risk_le {e : Fin 3 → Space} (W : Window) (S : State e)
    {s : Finset ℕ} {b : Kernel} {f : ℕ → Kernel} {p L : ℕ → ℝ} (hp : ∀ g ∈ s, 0 ≤ p g)
    (total : ∑ g ∈ s, p g ∈ Set.Ioo 0 1) (alarm : W.alarm = (∑ g ∈ s, p g • f g) ⋆ b)
    (pos : ∀ x, 0 ≤ b x) (one : ∫ x, b x = 1) (hc : 0 ≤ c) (le : ∀ x, mirror b x ≤ c * W.alarm x)
    (tails : ∀ g ∈ s, ∀ y,
      ∫ z, exp (localDensity e S.n z (f g) y) * ‖S.Ψ z‖ ^ 2 ∂S.all ≤ exp (L g)) :
    S.mean (W.risk e S.n) ≤ W.riskFactor (cellVolume e)⁻¹ * c * (exp (-1) / (1 - ∑ g ∈ s, p g)) *
      cellVolume e * ∑ g ∈ s, p g * exp (L g) := by
  obtain ⟨low, high⟩ := total
  --> low : 0 < ∑ g ∈ s, p g;  high : ∑ g ∈ s, p g < 1
  have ⟨_, _⟩ := And.intro W.pos.2 (sub_pos.2 high)
  --> left✝ : 0 < W.rate;  right✝ : 0 < 1 - ∑ g ∈ s, p g
  have rare : 0 ≤ W.riskFactor (cellVolume e)⁻¹ := by unfold riskFactor; /-> ⊢ 0 ≤ rexp (2 * (cellVolume e)⁻¹ * ((∫ (x : Space), W.near x) + ∫ (x : Space), W.far x) - W.rate * W.ceiling - 1) / W.rate -/ positivity
  let F := s.centerMass p f
  have same (x) : W.alarm x = (∑ g ∈ s, p g) * (F ⋆ b) x := by simp [alarm, F, centerMass, low.ne']
  refine S.mean_le (g := fun z y => ∑ g ∈ s, p g * exp (localDensity e S.n z (f g) y))
    (by positivity) (fun z => ?_) fun y => ?_
  -- Replace the sum over the electrons by an integral, and use the convexity of the exponential.
  --> z : Config (S.M + 2)
  --> ⊢ risk e S.n z W ≤ … * ∫ (x : Space) in region e S.n, ∑ g ∈ s, p g * rexp (localDensity e S.n z (f g) x)
  · have convex (y) : exp (localDensity e S.n z F y) ≤ _ := le_of_eq_of_le
      (by simp only [F, centerMass, localDensity_smul, localDensity_sum, smul_eq_mul])
      (convexOn_exp.map_centerMass_le (p := fun g => localDensity e S.n z (f g) y) hp low (by simp))
    --> convex : ∀ (y : Space), rexp (localDensity e S.n z F y) ≤ s.centerMass p (rexp ∘ fun g => localDensity e S.n z (f g) y)
    simp only [centerMass, smul_eq_mul, Function.comp_apply] at convex
    --> convex : ∀ (y : Space), rexp (localDensity e S.n z F y) ≤ (∑ i ∈ s, p i)⁻¹ * ∑ x ∈ s, p x * rexp (localDensity e S.n z (f x) y)
    grw [risk, sum_exp_localDensity_le z pos one ⟨low.le, high⟩ (mul_nonneg hc low.le)
        (fun x => (le x).trans_eq (by rw [same, mul_assoc])) (same · |>.le),
      mean_mono convex, integral_const_mul]
    --> ⊢ W.riskFactor (cellVolume e)⁻¹ * ((c * ∑ g ∈ s, p g) * (rexp (-1) / (1 - ∑ g ∈ s, p g)) * ((∑ i ∈ s, p i)⁻¹ * ∫ (a : Space) in region e S.n, ∑ x ∈ s, p x * rexp (localDensity e S.n z (f x) a) ∂volume)) ≤ …
    exact le_of_eq (by field)
  --> y : Space
  --> ⊢ ∫ (z : Config (S.M + 2)), (∑ g ∈ s, p g * rexp (localDensity e S.n z (f g) y)) * ‖S.Ψ z‖ ^ 2 ∂S.all ≤ ∑ g ∈ s, p g * rexp (L g)
  · simp (disch := fun_prop) only [sum_mul, mean_sum, mul_assoc, integral_const_mul]
    --> ⊢ ∑ x ∈ s, p x * ∫ (a : Config (S.M + 2)), rexp (localDensity e S.n a (f x) y) * ‖S.Ψ a‖ ^ 2 ∂S.all ≤ ∑ g ∈ s, p g * rexp (L g)
    exact sum_le_sum fun g hg => mul_le_mul_of_nonneg_left (tails g hg y) (hp g hg)

/-- The sum of the pair potentials for the three components of a central force. At the origin, the
Hessian of the phase is `c` times the identity. -/
theorem Design.sum_potential (D : Design) {v : Kernel} (even : mirror v = v)
    (bend : ∀ a b, ∂[a] (∂[b] (v ⋆ D.root)) 0 = if a = b then c else 0) (r : Space) :
    letI u := v ⋆ D.root; letI G := D.root ⋆ D.root
    ∑ b, D.potential ρ (∂[b] v) (⇑·) r = ρ * negLaplacian (u ⋆ u) r +
      D.μ / 2 * (∑ b, ∑ a, ∂[a] (∂[b] u) r * ∂[a] (∂[b] u) r + c * negLaplacian u r +
        (D.gain * c) ^ 2 / (4 * D.γ) * negLaplacian G r +
        D.gain * D.ceiling / 2 * (negLaplacian G 0 * negLaplacian (v ⋆ v) r +
          (G 0 + 3 * G r) * negLaplacian (negLaplacian (v ⋆ v)) r)) := by
  have left (a k l) : ∂[a] k ⋆ l = ∂[a] (k ⋆ l) := eq_of_symbol (by simp [mul_assoc])
  simp only [potential, contraction, left, bend]
  simp [negLaplacian_eq, Fin.sum_univ_three, even, D.even, ← along_convolution, along_comm _ 1 0,
    along_comm _ 2 0, along_comm _ 2 1]
  ring

end Jellium.Brake

end

end Jellium.Upper.Brake.Gaussians

/-!
----------------------------------------------------------------------------------------------------
# Chapter 7. Dipoles with complex ends

The integrand is an entire function of the four ends. Its size in complex strips controls all our
quadratures.

* `Strip.Spheres`: A free hole that is spread over a sphere
* `Growth.Link`: Two complex kicks in one sea
* `Growth.Kicks`: The kick and the phase of dipoles with complex ends
* `Sharp.Phases`: The phases of the certificate
* `Strip.Values`: The phases and the dressed hole of the certificate, at complex points
* `Strip.Charts`: Radial functions in a tube, layer by layer
* `Strip.Lobes`: A cloud with two lobes, on a band of directions
* `Growth.Generating`: Two sources in the sea
* `Strip.Dressing`: A hole that is dressed by its own end
* `Strip.Traces`: Functions and integrals about one complex end
* `Strip.Overlaps`: Integrals about two complex ends
* `Strip.Hole`: The dressed hole of the certificate solves its equation
* `Strip.Joint`: The two-body density matrix at complex ends
* `Strip.Frames`: Complex rigid motions
* `Strip.Sharing`: Two complex kicks, with a weight for the pairs that they share
* `Strip.Main`: The remainder, if both dipoles are moved by complex motions
* `Sea.Word`: Arithmetic in fixed point
* `Strip.Cap`: The size of the density matrix, in whole numbers
-/

section Jellium.Upper.Sharp.Strip.Spheres

/-!
# A free hole that is spread over a sphere

These orbitals span the `s` wave of the Fermi sea. The centre of the sphere may be complex, and
Lommel's integral gives their values in closed form.

We build the *dressed hole* from them, which nearly solves the sea in the radial field of one end of
a dipole.

## Main statements

* `inner_complexVec_sphereVec`: the orbital `sphereVec` has the values `ν * sphereHole`.
* `sphereHole_eq`: the closed form of `sphereHole`.
-/

open MeasureTheory Real Jellium.Math Jellium.Kick Jellium.Growth
open Complex (I)
open scoped Shortcuts ComplexInnerProductSpace

noncomputable section

namespace Jellium.Sharp

/-- The entire function `sin z / z`. -/
abbrev csinc : ℂ → ℂ := cbesselRed 0

variable (r : ℝ) (z : ℂ) (p q : ComplexPoint)

theorem csinc_eq : csinc z = (∫ t in -1..1, Complex.exp (z * (t * I))) / 2 := by
  have := segmentFourier_pow 0 z
  --> this : segmentFourier (fun t => (1 - t ^ 2) ^ 0) z = 2 ^ (0 + 1) * ↑(Nat.factorial 0) * cbesselRed 0 z
  simp only [segmentFourier, pow_zero, Complex.ofReal_one, one_mul] at this
  --> this : ∫ (t : ℝ) in -1..1, Complex.exp (z * (↑t * I)) = 2 ^ (0 + 1) * ↑(Nat.factorial 0) * cbesselRed 0 z
  simp [this]

@[simp] theorem csinc_zero : csinc 0 = 1 := by norm_num [csinc_eq]

theorem mul_csinc : z * csinc z = z.sin := by
  obtain rfl | hz := eq_or_ne z 0
  --> ⊢ 0 * csinc 0 = Complex.sin 0
  · simp
  --> hz : z ≠ 0
  simp only [csinc_eq, mul_comm _ I, ← mul_assoc z]
  --> ⊢ z * ((∫ (t : ℝ) in -1..1, Complex.exp (I * z * ↑t)) / 2) = Complex.sin z
  rw [integral_exp_mul_complex (by simpa), Complex.sin, ← div_div, Complex.div_I]
  --> ⊢ z * (-((Complex.exp (I * z * ↑1) - Complex.exp (I * z * ↑(-1))) * I) / z / 2) = (Complex.exp (-z * I) - Complex.exp (z * I)) * I / 2
  push_cast
  --> ⊢ z * (-((Complex.exp (I * z * 1) - Complex.exp (I * z * -1)) * I) / z / 2) = …
  field_simp
  --> ⊢ -(Complex.exp (z * I) - Complex.exp (-(z * I))) = Complex.exp (-(z * I)) - Complex.exp (z * I)
  ring

theorem norm_csinc_le : ‖csinc z‖ ≤ exp |z.im| := by
  simpa [besselLead] using norm_cbesselRed_le 0 z

@[fun_prop] theorem continuous_csinc : Continuous csinc := (differentiable_cbesselRed 0).continuous

/-- The mean of a plane wave over a sphere. -/
theorem mean_cexp_inner (x : Space) :
    ∫ n, Complex.exp (inner ℝ x (r • n.1) * I) ∂𝕊 = csinc (‖x‖ * r) := by
  obtain ⟨ω, e⟩ := exists_dir x
  --> ω : Dir;  e : ‖x‖ • ↑ω = x
  rw [csinc_eq, ← integral_height, ← integral_dir_inner (by fun_prop) ω]
  --> ⊢ … = ∫ (n : Dir), Complex.exp (↑‖x‖ * ↑r * (↑(inner ℝ ↑ω ↑n) * I)) ∂𝕊
  generalize ‖x‖ = a at e
  --> a : ℝ;  e : a • ↑ω = x  ⊢ … = ∫ (n : Dir), Complex.exp (↑a * ↑r * (↑(inner ℝ ↑ω ↑n) * I)) ∂𝕊
  simp only [← e, real_inner_smul_left, real_inner_smul_right]
  --> ⊢ ∫ (n : Dir), Complex.exp (↑(r * (a * inner ℝ ↑ω ↑n)) * I) ∂𝕊 = …
  congr! 3
  --> ⊢ ↑(r * (a * inner ℝ ↑ω ↑x✝)) * I = ↑a * ↑r * (↑(inner ℝ ↑ω ↑x✝) * I)
  push_cast
  --> ⊢ ↑r * (↑a * ↑(inner ℝ ↑ω ↑x✝)) * I = ↑a * ↑r * (↑(inner ℝ ↑ω ↑x✝) * I)
  ring

/-- The hole on the sphere of radius `r`, at the distance `z` from its centre. -/
def sphereHole : ℂ := ∫ k : ℝ in 0..1, 3 * k ^ 2 * csinc (k * r) * csinc (k * z)

theorem sphereHole_neg : sphereHole r (-z) = sphereHole r z := by
  simp only [sphereHole, mul_neg, cbesselRed_neg]

/-- The spread hole is entire in the distance, and of exponential type 1. -/
theorem sphereHole_entire :
    DifferentiableAt ℂ (sphereHole r) z ∧ ‖sphereHole r z‖ ≤ exp |z.im| := by
  unfold sphereHole
  --> ⊢ DifferentiableAt ℂ (fun z => ∫ (k : ℝ) in 0..1, 3 * ↑k ^ 2 * csinc (↑k * ↑r) * csinc (↑k * z)) z ∧ ‖∫ (k : ℝ) in 0..1, 3 * ↑k ^ 2 * csinc (↑k * ↑r) * csinc (↑k * z)‖ ≤ rexp |z.im|
  simp only [intervalIntegral.integral_of_le zero_le_one]
  --> ⊢ DifferentiableAt ℂ (fun z => ∫ (k : ℝ) in Set.Ioc 0 1, … ∂volume) z ∧ ‖∫ (k : ℝ) in Set.Ioc 0 1, … ∂volume‖ ≤ rexp |z.im|
  refine differentiableAt_integral_of_strip (b := (exp |·.im|)) (fun _ _ _ => by fun_prop)
    (fun _ => by fun_prop) (by fun_prop)
    (fun z _ => ⟨fun k => 3 * k ^ 2 * exp |z.im|, Continuous.integrableOn_Ioc (by fun_prop),
      ae_restrict_of_forall_mem measurableSet_Ioc fun k hk => ?_, ?_⟩) z (lt_add_one _)
  --> x✝ : |z.im| < |z✝.im| + 1;  k : ℝ;  hk : k ∈ Set.Ioc 0 1
  --> ⊢ ‖3 * ↑k ^ 2 * csinc (↑k * ↑r) * csinc (↑k * z)‖ ≤ (fun k => 3 * k ^ 2 * rexp |z.im|) k
  · grw [norm_mul, norm_mul, norm_csinc_le, norm_csinc_le, Complex.im_ofReal_mul k z, abs_mul,
      (abs_of_pos hk.1).trans_le hk.2]
    --> ⊢ ‖3 * ↑k ^ 2‖ * rexp |(↑k * ↑r).im| * rexp (1 * |z.im|) ≤ (fun k => 3 * k ^ 2 * rexp |z.im|) k
    simp
  --> x✝ : |z.im| < |z✝.im| + 1
  --> ⊢ ∫ (x : ℝ) in Set.Ioc 0 1, (fun k => 3 * k ^ 2 * rexp |z.im|) x ∂volume ≤ rexp |z.im|
  · norm_num [← intervalIntegral.integral_of_le]

@[fun_prop] theorem differentiable_sphereHole : Differentiable ℂ (sphereHole r) :=
  fun z => (sphereHole_entire r z).1

/-- The two radial waves are each other's derivatives. -/
theorem hasDerivAt_mul_csinc (k : ℂ) :
    HasDerivAt (fun k => k * csinc (k * z)) (k * z).cos k ∧
    HasDerivAt (fun k => (k * z).cos) (-(k * z * csinc (k * z)) * z) k := by
  refine ⟨?_, mul_csinc _ ▸ (hasDerivAt_mul_const z).ccos⟩
  --> ⊢ HasDerivAt (fun k => k * csinc (k * z)) (Complex.cos (k * z)) k
  obtain rfl | hz := eq_or_ne z 0
  --> ⊢ HasDerivAt (fun k => k * csinc (k * 0)) (Complex.cos (k * 0)) k
  · simpa using hasDerivAt_id' k
  --> hz : z ≠ 0
  convert ((hasDerivAt_mul_const z).csin (x := k)).div_const z using 2 <;>
    simp only [← mul_csinc, field]

/-- **Lommel's integral.** -/
theorem sphereHole_eq (h : z ^ 2 - r ^ 2 ≠ 0) :
    sphereHole r z = 3 * ((Complex.cos r * csinc z - csinc r * z.cos) / (z ^ 2 - r ^ 2)) := by
  have d := hasDerivAt_mul_csinc
  --> d : ∀ (z k : ℂ), HasDerivAt (fun k => k * csinc (k * z)) (Complex.cos (k * z)) k ∧ HasDerivAt (fun k => Complex.cos (k * z)) (-(k * z * csinc (k * z)) * z) k
  rw [sphereHole, intervalIntegral.integral_eq_sub_of_hasDerivAt
    (fun k _ => (((((d r k).2.fun_mul (d z k).1).fun_sub ((d r k).1.fun_mul (d z k).2)).div_const
      (z ^ 2 - r ^ 2)).const_mul 3).comp_ofReal.congr_deriv (by field))
    (Continuous.intervalIntegrable (by fun_prop) ..)]
  --> ⊢ 3 * ((Complex.cos (↑1 * ↑r) * (↑1 * csinc (↑1 * z)) - ↑1 * csinc (↑1 * ↑r) * Complex.cos (↑1 * z)) / (z ^ 2 - ↑r ^ 2)) - 3 * ((Complex.cos (↑0 * ↑r) * (↑0 * csinc (↑0 * z)) - ↑0 * csinc (↑0 * ↑r) * Complex.cos (↑0 * z)) / (z ^ 2 - ↑r ^ 2)) = …
  simp

/-- Lommel's integral on the sphere itself, where the general formula gives `0 / 0`. -/
theorem sphereHole_self (h : (r : ℂ) ≠ 0) :
    sphereHole r r = 3 * ((1 - csinc r * Complex.cos r) / (2 * r ^ 2)) := by
  have d := hasDerivAt_mul_csinc r
  --> d : ∀ (k : ℂ), HasDerivAt (fun k => k * csinc (k * ↑r)) (Complex.cos (k * ↑r)) k ∧ HasDerivAt (fun k => Complex.cos (k * ↑r)) (-(k * ↑r * csinc (k * ↑r)) * ↑r) k
  rw [sphereHole, intervalIntegral.integral_eq_sub_of_hasDerivAt
    (fun k _ => ((((hasDerivAt_id' (k : ℂ)).fun_sub ((d k).1.fun_mul (d k).2)).div_const
      (2 * (r : ℂ) ^ 2)).const_mul 3).comp_ofReal.congr_deriv
      (by rw [← sq, Complex.cos_sq', ← mul_csinc]; /-> k : ℝ;  x✝ : k ∈ Set.uIcc 0 1  ⊢ 3 * ((1 - (1 - (↑k * ↑r * csinc (↑k * ↑r)) ^ 2 + ↑k * csinc (↑k * ↑r) * (-(↑k * ↑r * csinc (↑k * ↑r)) * ↑r))) / (2 * ↑r ^ 2)) = 3 * ↑k ^ 2 * csinc (↑k * ↑r) * csinc (↑k * ↑r) -/ field))
    (Continuous.intervalIntegrable (by fun_prop) ..)]
  --> ⊢ 3 * ((↑1 - ↑1 * csinc (↑1 * ↑r) * Complex.cos (↑1 * ↑r)) / (2 * ↑r ^ 2)) - 3 * ((↑0 - ↑0 * csinc (↑0 * ↑r) * Complex.cos (↑0 * ↑r)) / (2 * ↑r ^ 2)) = …
  simp

/-! ### The orbitals -/

@[fun_prop]
theorem continuous_complexVec : Continuous complexVec := continuous_iff_continuousAt.2 fun p => by
  --> ⊢ ContinuousAt complexVec p
  have h := (differentiable_inner_complexVec (complexVec p)).continuous
  --> h : Continuous fun x => ⟪complexVec p, complexVec x⟫
  have h' := continuous_norm_complexVec
  --> h' : Continuous fun x => ‖complexVec x‖
  refine tendsto_iff_norm_sub_tendsto_zero.2 (Continuous.tendsto' ?_ _ _ (by simp))
  --> ⊢ Continuous fun e => ‖complexVec e - complexVec p‖
  refine .congr (f := fun q => √(‖complexVec p - complexVec q‖ ^ 2)) ?_ (by simp [norm_sub_rev])
  --> ⊢ Continuous fun q => √(‖complexVec p - complexVec q‖ ^ 2)
  simp only [norm_sub_sq (𝕜 := ℂ)]
  --> ⊢ Continuous fun q => √(‖complexVec p‖ ^ 2 - 2 * RCLike.re ⟪complexVec p, complexVec q⟫ + ‖complexVec q‖ ^ 2)
  exact ((continuous_const.sub ((Complex.continuous_re.comp h).const_mul 2)).add (h'.pow 2)).sqrt

/-- A complex hole still lies in the sea, by the identity theorem. -/
theorem fermiProj_complexVec : fermiProj 1 (complexVec p) = complexVec p :=
  ext_inner_left ℂ fun v => by
    --> ⊢ ⟪v, (fermiProj 1) (complexVec p)⟫ = ⟪v, complexVec p⟫
    rw [← ContinuousLinearMap.adjoint_inner_left]
    --> ⊢ ⟪(ContinuousLinearMap.adjoint (fermiProj 1)) v, complexVec p⟫ = ⟪v, complexVec p⟫
    exact eq_of_ofSpace (differentiable_inner_complexVec _) (differentiable_inner_complexVec v)
      (fun x => by
        --> x : Space
        --> ⊢ ⟪(ContinuousLinearMap.adjoint (fermiProj 1)) v, complexVec (ofSpace x)⟫ = ⟪v, complexVec (ofSpace x)⟫
        rw [ContinuousLinearMap.adjoint_inner_left, complexVec_ofSpace, fermiProj_fermiVec]) p

/-- The momenta of a hole are at most 1. -/
theorem norm_complexVec_add_le : ‖complexVec (p + q)‖ ≤ exp ‖q.im‖ * ‖complexVec p‖ := by
  refine le_of_sq_le_sq ?_ (by positivity)
  --> ⊢ ‖complexVec (p + q)‖ ^ 2 ≤ (rexp ‖q.im‖ * ‖complexVec p‖) ^ 2
  rw [mul_pow, norm_complexVec_sq, norm_complexVec_sq, mul_left_comm,
    ← intervalIntegral.integral_const_mul (exp _ ^ 2)]
  --> ⊢ ((2 * π) ^ 3)⁻¹ * ∫ (x : ℝ) in -1..1, (1 ^ 2 - x ^ 2) * π * rexp (-2 * (‖(p + q).im‖ * x)) ≤ ((2 * π) ^ 3)⁻¹ * ∫ (x : ℝ) in -1..1, rexp ‖q.im‖ ^ 2 * ((1 ^ 2 - x ^ 2) * π * rexp (-2 * (‖p.im‖ * x)))
  refine mul_le_mul_of_nonneg_left
    (intervalIntegral.integral_mono_on (by simp) (Continuous.intervalIntegrable (by fun_prop) ..)
      (Continuous.intervalIntegrable (by fun_prop) ..) fun x hx => ?_) (by positivity)
  --> x : ℝ;  hx : x ∈ Set.Icc (-1) 1
  --> ⊢ (1 ^ 2 - x ^ 2) * π * rexp (-2 * (‖(p + q).im‖ * x)) ≤ rexp ‖q.im‖ ^ 2 * ((1 ^ 2 - x ^ 2) * π * rexp (-2 * (‖p.im‖ * x)))
  have h := abs_le.1 (abs_norm_sub_norm_le (p.im + q.im) p.im)
  --> h : -‖p.im + q.im - p.im‖ ≤ ‖p.im + q.im‖ - ‖p.im‖ ∧ ‖p.im + q.im‖ - ‖p.im‖ ≤ ‖p.im + q.im - p.im‖
  rw [add_sub_cancel_left] at h
  --> h : -‖q.im‖ ≤ ‖p.im + q.im‖ - ‖p.im‖ ∧ ‖p.im + q.im‖ - ‖p.im‖ ≤ ‖q.im‖
  rw [mul_left_comm (exp _ ^ 2), sq (exp _), ← exp_add, ← exp_add, ComplexPoint.im_add]
  --> ⊢ (1 ^ 2 - x ^ 2) * π * rexp (-2 * (‖p.im + q.im‖ * x)) ≤ (1 ^ 2 - x ^ 2) * π * rexp (‖q.im‖ + ‖q.im‖ + -2 * (‖p.im‖ * x))
  exact mul_le_mul_of_nonneg_left (exp_le_exp.2 (by nlinarith [hx.1, hx.2]))
    (mul_nonneg (by nlinarith [hx.1, hx.2]) pi_pos.le)

/-- The hole on the sphere of radius `r` about `p`. -/
def sphereVec : Orbital := ∫ n, complexVec (p + ofSpace (r • n.1)) ∂𝕊

theorem map_sphereVec {E : Type*} [NormedAddCommGroup E] [NormedSpace ℂ E] [CompleteSpace E]
    (L : Orbital →L[ℂ] E) : L (sphereVec r p) = ∫ n, L (complexVec (p + ofSpace (r • n.1))) ∂𝕊 :=
  (L.integral_comp_comm
    (Continuous.integrable_of_hasCompactSupport (by fun_prop) (.of_compactSpace _))).symm

theorem inner_sphereVec (v : Orbital) :
    ⟪v, sphereVec r p⟫ = ∫ n, ⟪v, complexVec (p + ofSpace (r • n.1))⟫ ∂𝕊 :=
  map_sphereVec r p (innerSL ℂ v)

/-- Spreading a hole over a sphere multiplies its Fourier transform by `sin (k r) / (k r)`. -/
theorem integral_complexWave_mul_csinc (x : Space)
    (hi : Integrable fun k => complexWave (ofSpace x) k * csinc (‖k‖ * r)) :
    ∫ k, complexWave (ofSpace x) k * csinc (‖k‖ * r) = ν * sphereHole r ‖x‖ := by
  rw [(integral_polar hi).2, sphereHole, intervalIntegral.integral_of_le zero_le_one,
    integral_Ioc_eq_integral_Ioo, ← Set.Ioi_inter_Iio, ← setIntegral_indicator measurableSet_Iio,
    ← integral_smul, ← integral_const_mul]
  --> ⊢ ∫ (a : ℝ) in Set.Ioi 0, (4 * π) • a ^ 2 • ∫ (n : Dir), complexWave (ofSpace x) (a • ↑n) * csinc (↑‖a • ↑n‖ * ↑r) ∂𝕊 = ∫ (a : ℝ) in Set.Ioi 0, ↑ν * (Set.Iio 1).indicator (fun t => 3 * ↑t ^ 2 * csinc (↑t * ↑r) * csinc (↑t * ↑‖x‖)) a ∂volume
  refine setIntegral_congr_fun measurableSet_Ioi fun k (hk : 0 < k) => ?_
  --> k : ℝ;  hk : 0 < k
  --> ⊢ (4 * π) • k ^ 2 • ∫ (n : Dir), complexWave (ofSpace x) (k • ↑n) * csinc (↑‖k • ↑n‖ * ↑r) ∂𝕊 = ↑ν * (Set.Iio 1).indicator … k
  simp only [complexWave, Set.indicator, mem_ball_zero_iff, Dir.norm_smul, abs_of_pos hk,
    Set.mem_Iio, ComplexPoint.ofSpace_dot, ComplexPoint.re_ofSpace, ComplexPoint.im_ofSpace,
    inner_zero_right, Complex.ofReal_zero, zero_mul, add_zero, real_inner_comm x, Complex.real_smul]
  --> ⊢ ↑(4 * π) * (↑(k ^ 2) * ∫ (n : Dir), (if k < 1 then ↑((2 * π) ^ 3)⁻¹ * Complex.exp (↑(inner ℝ x (k • ↑n)) * I) else 0) * csinc (↑k * ↑r) ∂𝕊) = ↑ν * if k < 1 then 3 * ↑k ^ 2 * csinc (↑k * ↑r) * csinc (↑k * ↑‖x‖) else 0
  split_ifs
  --> h✝ : k < 1
  --> ⊢ ↑(4 * π) * (↑(k ^ 2) * ∫ (n : Dir), … * csinc (↑k * ↑r) ∂𝕊) = ↑ν * (3 * ↑k ^ 2 * csinc (↑k * ↑r) * csinc (↑k * ↑‖x‖))
  · rw [integral_mul_const, integral_const_mul, mean_cexp_inner, ν_eq, mul_comm (‖x‖ : ℂ)]
    --> ⊢ ↑(4 * π) * (↑(k ^ 2) * (↑((2 * π) ^ 3)⁻¹ * csinc (↑k * ↑‖x‖) * csinc (↑k * ↑r))) = ↑(1 / (6 * π ^ 2)) * …
    push_cast
    --> ⊢ 4 * ↑π * (↑k ^ 2 * (((2 * ↑π) ^ 3)⁻¹ * csinc (↑k * ↑‖x‖) * csinc (↑k * ↑r))) = 1 / (6 * ↑π ^ 2) * …
    field
  --> h✝ : ¬k < 1  ⊢ ↑(4 * π) * (↑(k ^ 2) * ∫ (n : Dir), 0 * csinc (↑k * ↑r) ∂𝕊) = ↑ν * 0
  · simp

/-- **The values of the spread hole**, for a complex centre `p` and a complex point `q`. -/
theorem inner_complexVec_sphereVec :
    ⟪complexVec (star q), sphereVec r p⟫ = ν * sphereHole r (q - p).length := by
  have field : IsEntireField fun p k => complexWave p k * csinc (‖k‖ * r) :=
    isEntireField_complexWave.of_le (C := fun _ => 1)
      (fun p => (isEntireField_complexWave.measurable p).mul (by fun_prop))
      (fun k => (isEntireField_complexWave.differentiable k).mul_const _) continuous_const
      fun p k => norm_mul_le_of_le le_rfl (by simpa using norm_csinc_le (‖k‖ * r))
  have e (x k : Space) :
      complexWave (p + ofSpace x - q) k = complexWave (p - q) k * .exp (inner ℝ k x * I) := by
    simp only [complexWave, Set.indicator, ite_mul, zero_mul, smul_mul_assoc, ← Complex.exp_add,
      add_sub_right_comm, ComplexPoint.ofSpace_dot, ComplexPoint.re_add, ComplexPoint.im_add,
      ComplexPoint.re_ofSpace, ComplexPoint.im_ofSpace, add_zero, inner_add_right,
      Complex.ofReal_add]
    --> ⊢ (if k ∈ Metric.ball 0 1 then ((2 * π) ^ 3)⁻¹ • Complex.exp ((↑(inner ℝ k (p - q).re) + ↑(inner ℝ k x) + ↑(inner ℝ k (p - q).im) * I) * I) else 0) = if k ∈ Metric.ball 0 1 then ((2 * π) ^ 3)⁻¹ • Complex.exp ((↑(inner ℝ k (p - q).re) + ↑(inner ℝ k (p - q).im) * I) * I + ↑(inner ℝ k x) * I) else 0
    ring_nf
  simp only [inner_sphereVec, inner_complexVec, star_star, e]
  --> ⊢ ∫ (n : Dir), ∫ (k : Space), complexWave (p - q) k * Complex.exp (↑(inner ℝ k (r • ↑n)) * I) ∂𝕊 = ↑ν * sphereHole r (q - p).length
  rw [integral_integral_swap (((isEntireField_complexWave.integrable _).comp_snd 𝕊).mul_bdd
      (by fun_prop) (.of_forall fun _ => (Complex.norm_exp_ofReal_mul_I _).le)),
    ← neg_sub p, ComplexPoint.length_neg]
  --> ⊢ ∫ (y : Space), ∫ (x : Dir), complexWave (p - q) y * Complex.exp (↑(inner ℝ y (r • ↑x)) * I) ∂𝕊 = ↑ν * sphereHole r (p - q).length
  simp only [integral_const_mul, mean_cexp_inner]
  -- Both sides are entire, and agree at real points.
  --> ⊢ ∫ (y : Space), complexWave (p - q) y * csinc (↑‖y‖ * ↑r) = ↑ν * sphereHole r (p - q).length
  exact eq_of_ofSpace field.differentiable_integral
    ((ComplexPoint.differentiable_comp_length
      (differentiable_sphereHole r) (sphereHole_neg r)).const_mul _)
    (fun x => by
      --> x : Space
      --> ⊢ ∫ (t : Space), complexWave (ofSpace x) t * csinc (↑‖t‖ * ↑r) = ↑ν * sphereHole r (ofSpace x).length
      rw [integral_complexWave_mul_csinc r x (field.integrable _), ComplexPoint.length_ofSpace]) _

/-- As a function of the sphere's radius, the spread hole extends to any strip. -/
theorem strip_inner_sphereVec {Y : ℝ} (hY : 0 < Y) (v : Orbital) :
    Strip Y (fun z => ‖v‖ * (exp |z.im| * ‖complexVec p‖)) fun r => ⟪v, sphereVec r p⟫ := by
  simp only [inner_sphereVec]
  --> ⊢ Strip Y … fun r => ∫ (n : Dir), ⟪v, complexVec (p + ofSpace (r • ↑n))⟫ ∂𝕊
  refine .average (fun n => .of_entire (g := fun z => ⟪v, complexVec (p + z • ofSpace n.1)⟫) hY
      ((differentiable_inner_complexVec v).comp (by fun_prop)) (fun x => by rw [ofSpace_smul])
      fun z _ => ?_)
    fun _ => Continuous.measurable (by fun_prop)
  --> n : Dir;  z : ℂ;  x✝ : |z.im| < Y
  --> ⊢ ‖⟪v, complexVec (p + z • ofSpace ↑n)⟫‖ ≤ ‖v‖ * (rexp |z.im| * ‖complexVec p‖)
  grw [norm_inner_le_norm, norm_complexVec_add_le, ComplexPoint.im_smul_ofSpace, Dir.norm_smul]

end Jellium.Sharp

end

end Jellium.Upper.Sharp.Strip.Spheres

section Jellium.Upper.Growth.Link

/-!
# Two complex kicks in one sea

Hölder's inequality shares the growth of the determinant between the two kicks. The operator for
both differs from the product of those for each by a *link*, whose trace norm is square integrable
when one kick is translated. So the same holds for the connected determinant, with a constant that
is only polynomial in the size of the kicks, and without inverting anything.

The *connected* determinant is that of both kicks together, less the product of their separate ones.

## Main statements

* `HolderCostLe.joint` bounds the determinant of both kicks.
* `outerNormLe_sourceDet_sub` bounds the connected one in `L²`.
-/

open MeasureTheory Real Jellium.Kick Jellium.Math
open scoped Shortcuts ComplexConjugate ComplexInnerProductSpace

namespace Jellium.Growth

variable {g u v : Space → ℂ} {K K' : Orbital →L[ℂ] Orbital} {A B : ComplexEnds} {p : ComplexPoint}
  {c c' : ℂ} {w w' Λ Λ' σ σ' m n s : ℝ}

/-- With the weight `w` in Hölder's inequality, the kick `u` and the source `K` add at most `Λ` to
the logarithm of a determinant. -/
structure HolderCostLe (u : Space → ℂ) (K : Orbital →L[ℂ] Orbital) (w Λ : ℝ) : Prop where
  nonneg : 0 ≤ w
  integrable : Integrable (u · - 1)
  bounded : MemLp (u · - 1) ⊤
  le : ∃ G k, TraceLe K k ∧ Integrable G ∧ w * (∫ t, G t) * ν + k ≤ Λ ∧
    ∀ t, ∃ h, ‖u t‖ = exp (w * h) ∧ exp h ≤ 1 + G t

namespace HolderCostLe

variable (H : HolderCostLe u K w Λ) (H' : HolderCostLe v K' w' Λ') (hw : w + w' = 1)
include H H'

theorem overlap : Integrable fun t => (u t - 1) * (v t - 1) :=
  H.integrable.mul_of_top_left H'.bounded

theorem integrable_mul : Integrable fun t => u t * v t - 1 :=
  ((H.integrable.fun_add H'.integrable).fun_add (H.overlap H')).congr (.of_forall fun _ => by ring)

include hw

/-- Hölder's inequality: the costs of two kicks on one sea add up. -/
theorem joint : DetLe (1 + compress (fun t => u t * v t - 1) + (K + K')) (Λ + Λ') := by
  obtain ⟨G, k, hK, hG, hΛ, h⟩ := H.le
  --> G : Space → ℝ;  k : ℝ;  hK : TraceLe K k;  hG : Integrable G volume
  --> hΛ : (w * ∫ (t : Space), G t) * ν + k ≤ Λ
  --> h : ∀ (t : Space), ∃ h, ‖u t‖ = rexp (w * h) ∧ rexp h ≤ 1 + G t
  obtain ⟨G', k', hK', hG', hΛ', h'⟩ := H'.le
  --> G' : Space → ℝ;  k' : ℝ;  hK' : TraceLe K' k';  hG' : Integrable G' volume
  --> hΛ' : (w' * ∫ (t : Space), G' t) * ν + k' ≤ Λ'
  --> h' : ∀ (t : Space), ∃ h, ‖v t‖ = rexp (w' * h) ∧ rexp h ≤ 1 + G' t
  refine ((detLe_compress (H.integrable_mul H') ((hG.const_mul w).fun_add (hG'.const_mul w'))
    fun t => ?_).add (hK.add hK')).mono ?_
  --> t : Space  ⊢ ‖u t * v t‖ ≤ 1 + (w * G t + w' * G' t)
  · obtain ⟨a, e, ha⟩ := h t
    --> a : ℝ;  e : ‖u t‖ = rexp (w * a);  ha : rexp a ≤ 1 + G t
    obtain ⟨b, e', hb⟩ := h' t
    --> b : ℝ;  e' : ‖v t‖ = rexp (w' * b);  hb : rexp b ≤ 1 + G' t
    rw [norm_mul, e, e', ← exp_add]
    --> ⊢ rexp (w * a + w' * b) ≤ 1 + (w * G t + w' * G' t)
    refine (convexOn_exp.2 trivial trivial H.nonneg H'.nonneg hw).trans ?_
    --> ⊢ w • rexp a + w' • rexp b ≤ 1 + (w * G t + w' * G' t)
    rw [smul_eq_mul, smul_eq_mul]
    --> ⊢ w * rexp a + w' * rexp b ≤ 1 + (w * G t + w' * G' t)
    linarith [mul_le_mul_of_nonneg_left ha H.nonneg, mul_le_mul_of_nonneg_left hb H'.nonneg]
  --> ⊢ (∫ (t : Space), w * G t + w' * G' t) * ν + (k + k') ≤ Λ + Λ'
  · rw [integral_add (hG.const_mul w) (hG'.const_mul w'), integral_const_mul, integral_const_mul]
    --> ⊢ (w * ∫ (a : Space), G a ∂volume + w' * ∫ (a : Space), G' a ∂volume) * ν + (k + k') ≤ Λ + Λ'
    linarith

/-- The same bound holds for two kicks on different seas. -/
theorem apart : ‖sourceDet u K * sourceDet v K'‖ ≤ exp (Λ + Λ') := by
  have one {w : ℝ} (h : 0 ≤ w) : HolderCostLe (fun _ => 1) 0 w 0 :=
    ⟨h, by simp, memLp_top_const _,
      0, 0, traceLe_zero, integrable_zero _ _ _, by simp, fun _ => ⟨0, by simp⟩⟩
  --> one : ∀ {w : ℝ}, 0 ≤ w → HolderCostLe (fun x => 1) 0 w 0
  simpa only [mul_one, one_mul, add_zero, zero_add, exp_add, sourceDet] using
    norm_mul_le_of_le (H.joint (one H'.nonneg) hw).norm_le ((one H.nonneg).joint H' hw).norm_le

/-- The determinant of two kicks factorises, up to their overlap and the trace norm of the product
of their operators. -/
theorem norm_sub_le (h : TraceLe ((compress (u · - 1) + K) * (compress (v · - 1) + K')) s) :
    ‖sourceDet (fun t => u t * v t) (K + K') - sourceDet u K * sourceDet v K'‖ ≤
      4 * exp (Λ + Λ') * (s + (∫ t, ‖u t - 1‖ * ‖v t - 1‖) * ν) := by
  obtain ⟨-, k, hK, -⟩ := H.le
  --> k : ℝ;  hK : TraceLe K k
  obtain ⟨-, k', hK', -⟩ := H'.le
  --> k' : ℝ;  hK' : TraceLe K' k'
  have key := (H.joint H' hw).norm_sub_le
    ((traceLe_compress (H.integrable_mul H')).add (hK.add hK')) (add_assoc _ _ _)
    (h.add ((traceLe_compress (H.overlap H')).smul (-1)))
  -- The product of the two operators is the joint one plus the link, and determinants multiply.
  have e : compress (fun t => u t * v t - 1) =
      compress (u · - 1) + compress (v · - 1) + compress fun t => (u t - 1) * (v t - 1) := by
    rw [← (isFrame_fermiVec 1).mixture_add H.integrable H'.integrable,
      ← (isFrame_fermiVec 1).mixture_add (H.integrable.fun_add H'.integrable) (H.overlap H')]
    --> ⊢ (compress fun t => u t * v t - 1) = mixture volume (fermiVec 1) fun x => u x - 1 + (v x - 1) + (u x - 1) * (v x - 1)
    exact congrArg compress (funext fun _ => by ring)
  have ring {R : Type} [Ring R] {j a b c : R} (h : j = a + b + c) (k l : R) :
      1 + j + (k + l) + ((a + k) * (b + l) + -c) = (1 + a + k) * (1 + b + l) := by
    rw [h]; /-> ⊢ 1 + (a + b + c) + (k + l) + ((a + k) * (b + l) + -c) = (1 + a + k) * (1 + b + l) -/ noncomm_ring
  rw [neg_one_smul, ring e,
    ((HasDet.one.add (traceLe_compress H.integrable).1).add hK.1).fredholmDet_mul
      ((HasDet.one.add (traceLe_compress H'.integrable).1).add hK'.1), norm_sub_rev] at key
  --> key : ‖fredholmDet ((1 + compress fun x => u x - 1) + K) * fredholmDet ((1 + compress fun x => v x - 1) + K')‖ ≤ rexp (Λ + Λ') → ‖fredholmDet ((1 + compress fun t => u t * v t - 1) + (K + K')) - fredholmDet ((1 + compress fun x => u x - 1) + K) * fredholmDet ((1 + compress fun x => v x - 1) + K')‖ ≤ 4 * rexp (Λ + Λ') * (s + ‖-1‖ * ((∫ (t : Space), ‖(u t - 1) * (v t - 1)‖) * ν))
  exact (key (H.apart H' hw)).trans_eq (by simp only [norm_neg, norm_one, one_mul, norm_mul])

end HolderCostLe

/-! ### Translating one dipole -/

/-- Bessel's inequality for the holes. -/
theorem normLe_inner_fermiVec (h : Orbital) : NormLe volume (⟪fermiVec 1 ·, h⟫) ‖h‖ := by
  refine ⟨(Orbital.memLp _).ae_eq (toFun_fermiProj 1 h), ?_⟩
  --> ⊢ √(∫ (x : Space), ‖⟪fermiVec 1 x, h⟫‖ ^ 2) ≤ ‖h‖
  rw [← integral_congr_ae ((toFun_fermiProj 1 h).mono fun _ => congrArg (‖·‖ ^ 2)),
    ← Orbital.norm_sq_eq, sqrt_sq (norm_nonneg _)]
  --> ⊢ ‖(fermiProj 1) h‖ ≤ ‖h‖
  exact ((fermiProj 1).le_of_opNorm_le norm_fermiProj_le h).trans_eq (one_mul _)

/-- Projecting on the sea can only lower the norm. -/
theorem norm_compress_sq_le (hg : MemLp g ⊤) (hi : Integrable g) (h : Orbital) :
    ‖compress g h‖ ^ 2 ≤ ∫ t, ‖g t‖ ^ 2 * ‖⟪fermiVec 1 t, h⟫‖ ^ 2 := by
  rw [compress, ← fermiProj_mulOp_fermiProj 1 hg hi]
  --> ⊢ ‖(fermiProj 1 * mulOp g * fermiProj 1) h‖ ^ 2 ≤ ∫ (t : Space), ‖g t‖ ^ 2 * ‖⟪fermiVec 1 t, h⟫‖ ^ 2
  refine (pow_le_pow_left₀ (norm_nonneg _)
    ((fermiProj 1).le_of_opNorm_le norm_fermiProj_le (mulOp g (fermiProj 1 h))) 2).trans_eq ?_
  --> ⊢ (1 * ‖(mulOp g) ((fermiProj 1) h)‖) ^ 2 = ∫ (t : Space), ‖g t‖ ^ 2 * ‖⟪fermiVec 1 t, h⟫‖ ^ 2
  rw [one_mul, Orbital.norm_sq_eq]
  --> ⊢ ∫ (t : Space), ‖((mulOp g) ((fermiProj 1) h)).toFun t‖ ^ 2 = …
  refine integral_congr_ae ?_
  --> ⊢ (fun t => ‖((mulOp g) ((fermiProj 1) h)).toFun t‖ ^ 2) =ᵐ[volume] fun t => ‖g t‖ ^ 2 * ‖⟪fermiVec 1 t, h⟫‖ ^ 2
  filter_upwards [toFun_mulOp hg (fermiProj 1 h), toFun_fermiProj 1 h] with t h₁ h₂
  --> t : Space;  h₁ : ((mulOp g) ((fermiProj 1) h)).toFun t = g t * ((fermiProj 1) h).toFun t
  --> h₂ : ((fermiProj 1) h).toFun t = ⟪fermiVec 1 t, h⟫
  --> ⊢ ‖((mulOp g) ((fermiProj 1) h)).toFun t‖ ^ 2 = ‖g t‖ ^ 2 * ‖⟪fermiVec 1 t, h⟫‖ ^ 2
  rw [h₁, h₂, norm_mul, mul_pow]

/-- The overlap of two complex holes is square integrable in their real separation. -/
theorem outerNormLe_inner_complexVec (q p : ComplexPoint) :
    OuterNormLe volume
      (fun r => ‖⟪complexVec q, complexVec (ofSpace r + p)⟫‖) ‖complexVec (p - star q)‖ :=
  ((OuterNormLe.of_normLe (normLe_inner_fermiVec _)).comp
    (Measure.measurePreserving_sub_left _ 0)).of_le fun r => by
      --> ⊢ ‖⟪complexVec q, complexVec (ofSpace r + p)⟫‖ ≤ ‖⟪fermiVec 1 (0 - r), complexVec (p - star q)⟫‖
      rw [← complexVec_ofSpace, inner_complexVec, inner_complexVec, star_ofSpace, ofSpace_sub,
        show ofSpace 0 = 0 from rfl, zero_sub, sub_neg_eq_add, add_sub_assoc, add_comm]

/-- As a complex hole moves through space, what it feels of `g` is square integrable. -/
theorem outerNormLe_compress (hg : MemLp g ⊤) (hi : Integrable g) (hn : NormLe volume g n)
    (hs : ‖complexVec p‖ ≤ s) :
    OuterNormLe volume (fun r => ‖compress g (complexVec (ofSpace r + p))‖) (n * s) := by
  have hp := (normLe_inner_fermiVec _).mono hs
  --> hp : NormLe volume (fun x => ⟪fermiVec 1 x, complexVec p⟫) s
  rw [← sqrt_sq (mul_nonneg hn.nonneg hp.nonneg), mul_pow]
  --> ⊢ OuterNormLe volume (fun r => ‖(compress g) (complexVec (ofSpace r + p))‖) √(n ^ 2 * s ^ 2)
  refine .of_sq_le (hn.integrable_sq.integrable_convolution (.mul ℝ ℝ) hp.integrable_sq.comp_neg)
    (fun r => (norm_compress_sq_le hg hi _).trans_eq ?_) ?_
  --> r : Space
  --> ⊢ ∫ (t : Space), ‖g t‖ ^ 2 * ‖⟪fermiVec 1 t, complexVec (ofSpace r + p)⟫‖ ^ 2 = convolution (fun x => ‖g x‖ ^ 2) (fun t => ‖⟪fermiVec 1 (-t), complexVec p⟫‖ ^ 2) (ContinuousLinearMap.mul ℝ ℝ) volume r
  · simp only [convolution_mul, neg_sub, ← complexVec_ofSpace, inner_complexVec, star_ofSpace]
    --> ⊢ ∫ (t : Space), ‖g t‖ ^ 2 * ‖∫ (k : Space), complexWave (ofSpace r + p - ofSpace t) k‖ ^ 2 = ∫ (t : Space), ‖g t‖ ^ 2 * ‖∫ (k : Space), complexWave (p - ofSpace (t - r)) k‖ ^ 2
    simp only [ofSpace_sub, sub_sub_eq_add_sub, add_comm p]
  --> ⊢ ∫ (r : Space), convolution (fun x => ‖g x‖ ^ 2) (fun t => ‖⟪fermiVec 1 (-t), complexVec p⟫‖ ^ 2) (ContinuousLinearMap.mul ℝ ℝ) volume r ∂volume ≤ n ^ 2 * s ^ 2
  · rw [integral_convolution _ hn.integrable_sq hp.integrable_sq.comp_neg]
    --> ⊢ ((ContinuousLinearMap.mul ℝ ℝ) (∫ (x : Space), ‖g x‖ ^ 2)) (∫ (x : Space), ‖⟪fermiVec 1 (-x), complexVec p⟫‖ ^ 2) ≤ n ^ 2 * s ^ 2
    exact mul_le_mul hn.integral_le ((integral_neg_eq_self _ _).trans_le hp.integral_le)
      (integral_nonneg fun _ => sq_nonneg _) (sq_nonneg _)

/-- How much a moving hole sees of a kick and its source. -/
theorem outerNormLe_star_apply (hg : MemLp g ⊤) (hi : Integrable g) (hn : NormLe volume g n)
    (hB : EndsInStrip σ' B) (hc : ‖c‖ * holeSize σ' ≤ 1) (hp : ‖p.im‖ ≤ σ) (hs : ‖complexVec p‖ ≤ s)
    (hν : √ν ≤ s) :
    OuterNormLe volume (fun r => ‖star (compress g + c • sourceOp B) (complexVec (ofSpace r + p))‖)
      (s * (n + √(holeSize (σ + σ')) / ν)) := by
  have h₀ := (norm_nonneg _).trans hs
  --> h₀ : 0 ≤ s
  have h₁ : ‖c‖ * ‖complexVec (star B.1)‖ ≤ s / ν := by
    grw [← hν, sqrt_div_self', le_div_iff₀ (sqrt_pos.2 ν_pos), hB.norm_le.1,
      ν_le_holeSize ((norm_nonneg _).trans hB.1), mul_assoc, mul_self_sqrt hB.holeSize_pos.le, hc]
    --> ⊢ 0 ≤ ν
    exact ν_pos.le
  have h₂ := (outerNormLe_inner_complexVec B.2 p).mono
    (le_sqrt_of_sq_le (norm_complexVec_sq_le (σ := σ + σ') (by
      --> ⊢ ‖(p - star B.2).im‖ ≤ σ + σ'
      rw [ComplexPoint.im_sub, ComplexPoint.im_star, sub_neg_eq_add]
      --> ⊢ ‖p.im + B.2.im‖ ≤ σ + σ'
      exact norm_add_le_of_le hp hB.2)))
  --> h₂ : OuterNormLe volume (fun r => ‖⟪complexVec B.2, complexVec (ofSpace r + p)⟫‖) √(holeSize (σ + σ'))
  have hi' : Integrable fun t => conj (g t) := Complex.conjCLE.integrable_comp_iff.2 hi
  rw [star_add, (isFrame_fermiVec 1).star_mixture hi, sourceOp, smul_ketBra, star_ketBra]
  --> ⊢ OuterNormLe volume (fun r => ‖((mixture volume (fermiVec 1) fun x => (starRingEnd ℂ) (g x)) + ketBra (complexVec (star B.1)) (c • complexVec B.2)) (complexVec (ofSpace r + p))‖) …
  refine (((outerNormLe_compress (memLp_conj hg) hi' hn.conjugate hs).add
    (h₂.const_mul (div_nonneg h₀ ν_pos.le))).mono (le_of_eq (by ring))).of_le fun r => ?_
  --> r : Space
  --> ⊢ … ≤ ‖(compress fun x => (starRingEnd ℂ) (g x)) (complexVec (ofSpace r + p))‖ + s / ν * ‖⟪complexVec B.2, complexVec (ofSpace r + p)⟫‖
  rw [add_apply, ketBra_apply]
  --> ⊢ ‖… (complexVec (ofSpace r + p)) + ⟪c • complexVec B.2, complexVec (ofSpace r + p)⟫ • complexVec (star B.1)‖ ≤ …
  refine norm_add_le_of_le le_rfl ?_
  --> ⊢ ‖⟪c • complexVec B.2, complexVec (ofSpace r + p)⟫ • complexVec (star B.1)‖ ≤ s / ν * ‖⟪complexVec B.2, complexVec (ofSpace r + p)⟫‖
  rw [norm_smul, inner_smul_left, norm_mul, Complex.norm_conj, mul_right_comm]
  --> ⊢ ‖c‖ * ‖complexVec (star B.1)‖ * … ≤ s / ν * ‖⟪complexVec B.2, complexVec (ofSpace r + p)⟫‖
  exact mul_le_mul_of_nonneg_right h₁ (norm_nonneg _)

/-- The dipole `A`, moved by `r`. -/
abbrev shift (r : Space) (A : ComplexEnds) : ComplexEnds := (ofSpace r + A.1, ofSpace r + A.2)

theorem _root_.Jellium.Math.EndsInStrip.shift (h : EndsInStrip σ A) (r : Space) :
    EndsInStrip σ (shift r A) := by
  simpa only [EndsInStrip, ComplexPoint.im_add, ComplexPoint.im_ofSpace, zero_add] using h

/-- The `L²` norm of the link between kicks of `L¹` norm `m` and `L²` norm `n`. -/
noncomputable def linkNorm (σ m n : ℝ) : ℝ := (2 * m * ν + 1) * (n + √(holeSize σ) / ν)

/-- **Clustering in `L²`.** The connected determinant of two complex dipoles is square integrable in
their separation. -/
theorem outerNormLe_sourceDet_sub
    (H : ∀ r, HolderCostLe (fun t => u (t - r)) (c • sourceOp (shift r A)) w Λ)
    (H' : HolderCostLe v (c' • sourceOp B) w' Λ') (hw : w + w' = 1) (hu : Measurable (u · - 1))
    (hv : Measurable (v · - 1)) (hA : EndsInStrip σ A) (hB : EndsInStrip σ' B)
    (hc : ‖c‖ * holeSize σ ≤ 1) (hc' : ‖c'‖ * holeSize σ' ≤ 1) (hm : ∫ t, ‖u t - 1‖ ≤ m)
    (hn : NormLe volume (v · - 1) n) :
    OuterNormLe volume
      (fun r => ‖sourceDet (fun t => u (t - r) * v t) (c • sourceOp (shift r A) + c' • sourceOp B) -
        sourceDet (fun t => u (t - r)) (c • sourceOp (shift r A)) * sourceDet v (c' • sourceOp B)‖)
      (4 * exp (Λ + Λ') * linkNorm (σ + σ') m n) := by
  have hσ := (norm_nonneg _).trans hA.1
  --> hσ : 0 ≤ σ
  have hi : Integrable (u · - 1) := by simpa only [sub_zero] using (H 0).integrable
  have young {f : Space → ℝ} {a : ℝ} (h : OuterNormLe volume f a) (hf) (h₀) :=
    (h.convolve hf h₀ hi.norm hu.norm fun _ => norm_nonneg _).mono
      (mul_le_mul_of_nonneg_right hm h.1)
  -- Bound in `L²` what a moving hole feels of the fixed dipole.
  --> young : ∀ {f : Space → ℝ} {a : ℝ}, OuterNormLe volume f a → Measurable f → (∀ (z : Space), 0 ≤ f z) → OuterNormLe volume (fun r => ∫ (z : Space), ‖u (z - r) - 1‖ * f z) (m * a)
  have h₁ := outerNormLe_star_apply (p := ofSpace 0) H'.bounded H'.integrable hn hB hc'
    (norm_zero.trans_le hσ) (by rw [complexVec_ofSpace, norm_fermiVec_eq]) le_rfl
  --> h₁ : OuterNormLe volume (fun r => ‖(star ((compress fun x => v x - 1) + c' • sourceOp B)) (complexVec (ofSpace r + ofSpace 0))‖) (√ν * (n + √(holeSize (σ + σ')) / ν))
  have h₂ := outerNormLe_star_apply H'.bounded H'.integrable hn hB hc' (p := star A.1)
    ((norm_neg A.1.im).trans_le hA.1) hA.norm_le.1 (sqrt_le_sqrt (ν_le_holeSize hσ))
  --> h₂ : OuterNormLe volume (fun r => ‖(star ((compress fun x => v x - 1) + c' • sourceOp B)) (complexVec (ofSpace r + star A.1))‖) (√(holeSize σ) * (n + √(holeSize (σ + σ')) / ν))
  have h₃ := (OuterNormLe.of_normLe hn).mono
    (le_add_of_nonneg_right (div_nonneg (sqrt_nonneg (holeSize (σ + σ'))) ν_pos.le))
  --> h₃ : OuterNormLe volume (fun x => ‖v x - 1‖) (n + √(holeSize (σ + σ')) / ν)
  simp only [← ofSpace_add, add_zero, complexVec_ofSpace] at h₁
  --> h₁ : OuterNormLe volume (fun r => ‖… (fermiVec 1 r)‖) …
  have key (r s) := (H r).norm_sub_le (s := s) H' hw
  --> key : ∀ (r : Space) (s : ℝ), TraceLe (((compress fun x => u (x - r) - 1) + c • sourceOp (shift r A)) * ((compress fun x => v x - 1) + c' • sourceOp B)) s → ‖sourceDet (fun t => u (t - r) * v t) (c • sourceOp (shift r A) + c' • sourceOp B) - sourceDet (fun t => u (t - r)) (c • sourceOp (shift r A)) * sourceDet v (c' • sourceOp B)‖ ≤ 4 * rexp (Λ + Λ') * (s + (∫ (t : Space), ‖u (t - r) - 1‖ * ‖v t - 1‖) * ν)
  unfold linkNorm
  --> ⊢ OuterNormLe volume … (4 * rexp (Λ + Λ') * ((2 * m * ν + 1) * (n + √(holeSize (σ + σ')) / ν)))
  generalize compress (v · - 1) + c' • sourceOp B = Y at h₁ h₂ key
  --> Y : Orbital →L[ℂ] Orbital
  --> h₁ : OuterNormLe volume (fun r => ‖(star Y) (fermiVec 1 r)‖) (√ν * (n + √(holeSize (σ + σ')) / ν))
  --> h₂ : OuterNormLe volume (fun r => ‖(star Y) (complexVec (ofSpace r + star A.1))‖) …
  --> key : ∀ (r : Space) (s : ℝ), TraceLe (… * Y) s → …
  generalize n + √(holeSize (σ + σ')) / ν = L at h₁ h₂ h₃ ⊢
  --> L : ℝ;  h₁ : OuterNormLe volume (fun r => ‖(star Y) (fermiVec 1 r)‖) (√ν * L)
  --> h₂ : OuterNormLe volume (fun r => ‖(star Y) (complexVec (ofSpace r + star A.1))‖) (√(holeSize σ) * L)
  --> h₃ : OuterNormLe volume (fun x => ‖v x - 1‖) L
  --> ⊢ OuterNormLe volume … (4 * rexp (Λ + Λ') * ((2 * m * ν + 1) * L))
  simp only [add_mul _ _ Y, smul_mul_assoc, sourceOp.eq_1 (shift _ A), ketBra_mul] at key
  -- The moving dipole is a superposition of such holes, so Young's inequality applies.
  refine .of_le (.const_mul ?_ (by positivity)) fun r =>
    key r _ ((traceLe_compress_mul (H r).integrable Y).add ((traceLe_ketBra _ _).smul c))
  --> ⊢ OuterNormLe volume (fun r => (∫ (t : Space), ‖u (t - r) - 1‖ * ‖(star Y) (fermiVec 1 t)‖) * √ν + ‖c‖ * (‖(star Y) (complexVec (star (ofSpace r + A.1)))‖ * ‖complexVec (ofSpace r + A.2)‖) + (∫ (t : Space), ‖u (t - r) - 1‖ * ‖v t - 1‖) * ν) ((2 * m * ν + 1) * L)
  refine (((((young h₁ (Continuous.measurable (by fun_prop)) fun _ => norm_nonneg _).const_mul
    (sqrt_nonneg ν)).add
    ((h₂.const_mul (sqrt_nonneg (holeSize σ))).const_mul (norm_nonneg c))).add
    ((young h₃ hv.norm fun _ => norm_nonneg _).const_mul ν_pos.le)).mono ?_).of_le fun r => ?_
  --> ⊢ √ν * (m * (√ν * L)) + ‖c‖ * (√(holeSize σ) * (√(holeSize σ) * L)) + ν * (m * L) ≤ (2 * m * ν + 1) * L
  · linear_combination mul_le_mul_of_nonneg_right hc h₃.1 + m * L * mul_self_sqrt ν_pos.le +
      ‖c‖ * L * mul_self_sqrt hA.holeSize_pos.le
  --> r : Space
  --> ⊢ … ≤ (√ν * ∫ (z : Space), ‖u (z - r) - 1‖ * ‖(star Y) (fermiVec 1 z)‖) + ‖c‖ * (√(holeSize σ) * ‖(star Y) (complexVec (ofSpace r + star A.1))‖) + ν * ∫ (z : Space), ‖u (z - r) - 1‖ * ‖v z - 1‖
  · rw [star_add, star_ofSpace]
    --> ⊢ … + ‖c‖ * (… * ‖complexVec (ofSpace r + A.2)‖) + (∫ (t : Space), ‖u (t - r) - 1‖ * ‖v t - 1‖) * ν ≤ (√ν * ∫ (z : Space), ‖u (z - r) - 1‖ * ‖(star Y) (fermiVec 1 z)‖) + ‖c‖ * (√(holeSize σ) * ‖(star Y) (complexVec (ofSpace r + star A.1))‖) + …
    linear_combination ‖c‖ * ‖star Y (complexVec (ofSpace r + star A.1))‖ * (hA.shift r).norm_le.2

end Jellium.Growth

end Jellium.Upper.Growth.Link

section Jellium.Upper.Growth.Kicks

/-!
# The kick and the phase of dipoles with complex ends

A complex end changes the modulus of the kick, and so the weight of every electron.

We bound each effect by an integral about a single end, of some function of the continued pair
function `f`. `OnStrip` states such a bound for all ends up to a given height, which is the length
of their imaginary part.

## Main statements

* `Continues.kick`: the kick is entire in the dipole's ends.
* `Continues.holderCostLe`: the logarithm of its determinant is bounded by an integral of
  `cosh (c Im f) - 1`, which is of second order in the height.
-/

open MeasureTheory Finset Real Jellium.Math Jellium.Kick Jellium.Dipoles
open Complex (I)
open scoped Shortcuts ComplexConjugate

namespace Jellium.Growth

/-- `f` is an entire extension of the even real function `J`, and decays in real directions. -/
structure Continues (f : ComplexPoint → ℂ) (J : Space → ℝ) : Prop where
  field : IsEntireField fun p t => f (ofSpace t - p)
  real : ∀ x, f (ofSpace x) = J x
  reflect : ∀ p, f (-star p) = conj (f p) ∧ f (star p) = conj (f p)

/-- The integral of `Φ ∘ f` is at most `a` at all heights up to `σ`. -/
def OnStrip (f : ComplexPoint → ℂ) (σ : ℝ) (Φ : ℂ → ℝ) (a : ℝ) : Prop :=
  ∀ p : ComplexPoint, ‖p.im‖ ≤ σ → IntegralLe (fun t => Φ (f (ofSpace t - p))) a

/-- The share of one end in `|u - 1|`. -/
noncomputable def endShare (z : ℂ) : ℝ := ‖z‖ + (exp (2 * |z.im|) - 1) / 2

/-- The two ends contribute separately to the size of a complex kick. -/
theorem norm_exp_sub_le (a b : ℂ) :
    ‖Complex.exp ((a - b) * I)‖ ≤ (exp (2 * |a.im|) + exp (2 * |b.im|)) / 2 ∧
    ‖Complex.exp ((a - b) * I) - 1‖ ≤ endShare a + endShare b := by
  have h : exp |(a - b).im| ≤ (exp (2 * |a.im|) + exp (2 * |b.im|)) / 2 := by
    refine (exp_le_exp.2 (abs_sub _ _)).trans ?_
    --> ⊢ rexp (|a.im| + |b.im|) ≤ (rexp (2 * |a.im|) + rexp (2 * |b.im|)) / 2
    simp only [two_mul, exp_add]
    --> ⊢ rexp |a.im| * rexp |b.im| ≤ (rexp |a.im| * rexp |a.im| + rexp |b.im| * rexp |b.im|) / 2
    linarith [two_mul_le_add_sq (exp |a.im|) (exp |b.im|)]
  have h₁ := (Complex.abs_re_le_norm _).trans (norm_sub_le a b)
  --> h₁ : |(a - b).re| ≤ ‖a‖ + ‖b‖
  generalize a - b = z at h h₁
  --> z : ℂ;  h : rexp |z.im| ≤ (rexp (2 * |a.im|) + rexp (2 * |b.im|)) / 2;  h₁ : |z.re| ≤ ‖a‖ + ‖b‖
  --> ⊢ ‖Complex.exp (z * I)‖ ≤ … ∧ ‖Complex.exp (z * I) - 1‖ ≤ endShare a + endShare b
  have h₂ := exp_le_exp.2 (neg_le_abs z.im)
  --> h₂ : rexp (-z.im) ≤ rexp |z.im|
  refine ⟨by rw [Complex.norm_exp, Complex.mul_I_re]; linarith, ?_⟩
  -- Separate the change of modulus from the change of phase.
  --> ⊢ ‖Complex.exp (z * I) - 1‖ ≤ endShare a + endShare b
  have e : Complex.exp (z * I) - 1 = (exp (-z.im) - 1 : ℝ) * cis z.re + (cis z.re - 1) := by
    rw [← (z * I).re_add_im, Complex.exp_add, Complex.mul_I_re, Complex.mul_I_im, cis]
    --> ⊢ Complex.exp ↑(-z.im) * Complex.exp (↑z.re * I) - 1 = ↑(rexp (-z.im) - 1) * Complex.exp (↑z.re * I) + (Complex.exp (↑z.re * I) - 1)
    push_cast; /-> ⊢ Complex.exp (-↑z.im) * Complex.exp (↑z.re * I) - 1 = (Complex.exp (-↑z.im) - 1) * Complex.exp (↑z.re * I) + (Complex.exp (↑z.re * I) - 1) -/ ring
  have h₃ : |exp (-z.im) - 1| ≤ exp |z.im| - 1 := abs_le.2
    ⟨by linarith [add_one_le_exp |z.im|, add_one_le_exp (-z.im), le_abs_self z.im], by linarith⟩
  rw [e, endShare, endShare]
  --> ⊢ ‖↑(rexp (-z.im) - 1) * cis z.re + (cis z.re - 1)‖ ≤ ‖a‖ + (rexp (2 * |a.im|) - 1) / 2 + (‖b‖ + (rexp (2 * |b.im|) - 1) / 2)
  exact (norm_add_le_of_le (norm_mul_le_of_le ((Complex.norm_real _).trans_le h₃) (norm_cis _).le)
    (norm_cis_sub_one_le _)).trans (by linarith)

variable {E : Type*} [NormedAddCommGroup E] [NormedSpace ℂ E] {A B : ComplexEnds}
  {σ σ' w m n Λ c k : ℝ} {f : ComplexPoint → ℂ} {J : Space → ℝ} {K : Orbital →L[ℂ] Orbital}

theorem norm_cexp_le {a : ℂ} (h : a.re ≤ m) : ‖a.exp‖ ≤ exp m := by rwa [a.norm_exp, exp_le_exp]

theorem norm_cexp_sub_le {a b : ℂ} (ha : a.re ≤ m) (hb : b.re ≤ m) :
    ‖a.exp - b.exp‖ ≤ exp m * ‖a - b‖ :=
  (convex_halfSpace_re_le m).norm_image_sub_le_of_norm_hasDerivWithin_le
    (fun z _ => z.hasDerivAt_exp.hasDerivWithinAt) (fun _ => norm_cexp_le) hb ha

/-- `dipoleKick`, for complex ends. -/
noncomputable def complexKick (f : ComplexPoint → ℂ) (A : ComplexEnds) (t : Space) : ℂ :=
  .exp ((f (ofSpace t - A.1) - f (ofSpace t - A.2)) * I)

/-- The moment with two electrons removed. -/
noncomputable def doubleMoment (u : Space → ℂ) (A B : ComplexEnds) : ℂ :=
  sourceDet u (sourceOp A + sourceOp B) - sourceDet u (sourceOp A) - complexMoment u B

/-- The phase between the two electrons that are removed. -/
noncomputable def pairPhase (f : ComplexPoint → ℂ) (A B : ComplexEnds) : ℂ :=
  .exp ((f (B.1 - A.1) - f (B.2 - A.2)) * I)

/-- A complex end `p` multiplies the weight of an electron at `t` by 1 plus this. -/
noncomputable def bias (f : ComplexPoint → ℂ) (c : ℝ) (p : ComplexPoint) (t : Space) : ℝ :=
  exp (c * (f (ofSpace t - p)).im) - 1

/-- To bound an integral, we may first average the integrand with its image in a point. -/
theorem _root_.Jellium.Math.IntegralLe.of_mirror {G : Space → ℝ} {z : Space}
    (H : IntegralLe (fun t => (G t + G (z - t)) / 2) m) (hG : Integrable G) : ∫ t, G t ≤ m := by
  obtain ⟨F, hF, le, ha⟩ := H
  --> F : Space → ℝ;  hF : Integrable F volume
  --> le : ∀ (t : Space), (fun t => (G t + G (z - t)) / 2) t ≤ F t;  ha : ∫ (t : Space), F t ≤ m
  have := integral_mono ((hG.fun_add (hG.comp_sub_left z)).div_const 2) hF le
  --> this : ∫ (x : Space), (G x + G (z - x)) / 2 ≤ ∫ (x : Space), F x
  rw [integral_div, integral_add hG (hG.comp_sub_left z), integral_sub_left_eq_self G] at this
  --> this : ((∫ (a : Space), G a) + ∫ (x : Space), G x ∂volume) / 2 ≤ ∫ (x : Space), F x
  linarith

theorem ofSpace_mirror_sub (p : ComplexPoint) (t : Space) :
    ofSpace (p.re + p.re - t) - p = star p - ofSpace t := by
  apply ComplexPoint.ext <;>
    simp only [ComplexPoint.re_sub, ComplexPoint.im_sub, ComplexPoint.re_star, ComplexPoint.im_star,
      ComplexPoint.re_ofSpace, ComplexPoint.im_ofSpace] <;> abel

theorem complexKick_shift (r : Space) :
    complexKick f (shift r A) = fun t => complexKick f A (t - r) := by
  unfold complexKick; /-> ⊢ (fun t => Complex.exp ((f (ofSpace t - (shift r A).1) - f (ofSpace t - (shift r A).2)) * I)) = fun t => Complex.exp ((f (ofSpace (t - r) - A.1) - f (ofSpace (t - r) - A.2)) * I) -/ simp only [ofSpace_sub, sub_sub]

theorem OnStrip.outerNormLe {Φ : ℂ → ℝ} (h : OnStrip f σ (Φ · ^ 2) n) {p : ComplexPoint}
    (hp : ‖p.im‖ ≤ σ) : OuterNormLe volume (fun t => Φ (f (ofSpace t - p))) √n :=
  (h p hp).outerNormLe

/-- The `L²` norm of `u - 1`, for the kick `u` of a complex dipole. -/
theorem OnStrip.outerNormLe_kick (h : OnStrip f σ (endShare · ^ 2) n) (hA : EndsInStrip σ A) :
    OuterNormLe volume (‖complexKick f A · - 1‖) (2 * √n) :=
  two_mul √n ▸
    ((h.outerNormLe hA.1).add (h.outerNormLe hA.2)).of_le fun _ => (norm_exp_sub_le _ _).2

theorem OnStrip.integral_kick_le (h : OnStrip f σ endShare m) (hA : EndsInStrip σ A) :
    ∫ t, ‖complexKick f A t - 1‖ ≤ 2 * m :=
  two_mul m ▸ (((h _ hA.1).add (h _ hA.2)).of_le fun _ => (norm_exp_sub_le _ _).2).integral_le
    fun _ => norm_nonneg _

theorem norm_im_sub_le {p q : ComplexPoint} (hp : ‖p.im‖ ≤ σ) (hq : ‖q.im‖ ≤ σ') :
    ‖(p - q).im‖ ≤ σ + σ' ∧ ‖(q - p).im‖ ≤ σ + σ' := by
  rw [ComplexPoint.im_sub, ComplexPoint.im_sub, norm_sub_rev q.im, and_self]
  --> ⊢ ‖p.im - q.im‖ ≤ σ + σ'
  exact norm_sub_le_of_le hp hq

/-- The phase between two complex dipoles tends to 1 in `L²`. -/
theorem OnStrip.outerNormLe_pairPhase (h : OnStrip f (σ + σ') (endShare · ^ 2) n)
    (hA : EndsInStrip σ A) (hB : EndsInStrip σ' B) :
    OuterNormLe volume (fun r => ‖pairPhase f A (shift r B) - 1‖) (2 * √n) := by
  simpa only [complexKick, pairPhase, sub_sub_eq_add_sub] using
    h.outerNormLe_kick (A := (_, _)) ⟨(norm_im_sub_le hA.1 hB.1).1, (norm_im_sub_le hA.2 hB.2).1⟩

namespace Continues

variable (hf : Continues f J)
include hf

theorem differentiable : Differentiable ℂ f := by
  simpa only [sub_sub_cancel] using
    (hf.field.comp (differentiable_fun_id.const_sub (ofSpace 0))).differentiable 0

theorem exponent {A : E → ComplexEnds} (hA : Differentiable ℂ A) :
    IsEntireField fun x t => (f (ofSpace t - (A x).1) - f (ofSpace t - (A x).2)) * I :=
  ((hf.field.comp hA.fst).sub (hf.field.comp hA.snd)).mul (differentiable_const I)

/-- The kick, less 1, is integrable over space and entire in the ends. -/
theorem kick : IsEntireField fun A t => complexKick f A t - 1 :=
  (hf.exponent differentiable_fun_id).exp_sub_one

theorem kick_mul {f' : ComplexPoint → ℂ} {J' : Space → ℝ} (hf' : Continues f' J') :
    IsEntireField fun (p : ComplexEnds × ComplexEnds) t =>
      complexKick f p.1 t * complexKick f' p.2 t - 1 := by
  simpa only [Complex.exp_add, complexKick] using
    ((hf.exponent differentiable_fst).add (hf'.exponent differentiable_snd)).exp_sub_one

theorem kick_ofDipole (A : Dipole) : complexKick f (ofDipole A) = dipoleKick J A := by
  ext t
  --> t : Space  ⊢ complexKick f (ofDipole A) t = dipoleKick J A t
  simp only [complexKick, ofDipole, ← ofSpace_sub, hf.real, dipoleKick, cis, Complex.ofReal_sub]

theorem pairPhase_ofDipole (A B : Dipole) :
    pairPhase f (ofDipole A) (ofDipole B) = cis (J (B.1 - A.1) - J (B.2 - A.2)) := by
  simp only [pairPhase, ofDipole, ← ofSpace_sub, hf.real, cis, Complex.ofReal_sub]

theorem integrable_bias (c : ℝ) (p : ComplexPoint) : Integrable (bias f c p) := by
  refine ((hf.field.mul (differentiable_const (-c * I))).exp_sub_one.integrable p).mono
    ((hf.field.measurable p).im.const_mul c |>.exp.sub_const 1).aestronglyMeasurable
    (.of_forall fun t => le_trans ?_ (abs_norm_sub_norm_le _ _))
  --> t : Space  ⊢ ‖bias f c p t‖ ≤ |‖Complex.exp (f (ofSpace t - p) * (-↑c * I))‖ - ‖1‖|
  simp [bias, Complex.norm_exp, mul_comm]

/-- The imaginary part is odd about the end, so it cancels to first order. -/
theorem integral_bias_le {p : ComplexPoint} (h : OnStrip f σ (fun z => cosh (c * z.im) - 1) Λ)
    (hp : ‖p.im‖ ≤ σ) : ∫ t, bias f c p t ≤ Λ := by
  refine ((h p hp).of_le fun t => ?_).of_mirror (z := p.re + p.re) (hf.integrable_bias c p)
  --> t : Space
  --> ⊢ (bias f c p t + bias f c p (p.re + p.re - t)) / 2 ≤ (fun z => cosh (c * z.im) - 1) (f (ofSpace t - p))
  rw [bias, bias, ofSpace_mirror_sub, ← neg_sub _ (star p), ← star_ofSpace, ← star_sub,
    (hf.reflect _).1, star_ofSpace, Complex.conj_im, mul_neg]
  --> ⊢ (rexp (c * (f (ofSpace t - p)).im) - 1 + (rexp (-(c * (f (ofSpace t - p)).im)) - 1)) / 2 ≤ …
  linarith [cosh_eq (c * (f (ofSpace t - p)).im)]

/-- A power of the modulus of a kick is the geometric mean of the weights of its ends. -/
theorem exists_ends (w : ℝ) (A : ComplexEnds) (t : Space) :
    ∃ α β : ℝ, exp (((f (ofSpace t - A.1) - f (ofSpace t - A.2)) * I).re / w) = α * β ∧
      α ^ 2 ≤ 1 + bias f (2 / w) A.2 t ∧ β ^ 2 ≤ 1 + bias f (2 / w) (star A.1) t := by
  have e := (hf.reflect (ofSpace t - A.1)).2
  --> e : f (star (ofSpace t - A.1)) = (starRingEnd ℂ) (f (ofSpace t - A.1))
  rw [star_sub, star_ofSpace] at e
  --> e : f (ofSpace t - star A.1) = (starRingEnd ℂ) (f (ofSpace t - A.1))
  refine ⟨exp ((f (ofSpace t - A.2)).im / w), exp (-(f (ofSpace t - A.1)).im / w), ?_⟩
  --> ⊢ … = rexp ((f (ofSpace t - A.2)).im / w) * rexp (-(f (ofSpace t - A.1)).im / w) ∧ rexp ((f (ofSpace t - A.2)).im / w) ^ 2 ≤ 1 + bias f (2 / w) A.2 t ∧ rexp (-(f (ofSpace t - A.1)).im / w) ^ 2 ≤ 1 + bias f (2 / w) (star A.1) t
  simp only [bias, add_sub_cancel, sq, ← exp_add, exp_le_exp, exp_eq_exp, e, Complex.conj_im,
    Complex.mul_I_re, Complex.sub_im]
  --> ⊢ -((f (ofSpace t - A.1)).im - (f (ofSpace t - A.2)).im) / w = (f (ofSpace t - A.2)).im / w + -(f (ofSpace t - A.1)).im / w ∧ (f (ofSpace t - A.2)).im / w + (f (ofSpace t - A.2)).im / w ≤ 2 / w * (f (ofSpace t - A.2)).im ∧ -(f (ofSpace t - A.1)).im / w + -(f (ofSpace t - A.1)).im / w ≤ 2 / w * -(f (ofSpace t - A.1)).im
  exact ⟨by ring, le_of_eq (by ring), le_of_eq (by ring)⟩

/-- A real dipole needs no weight in Hölder's inequality. -/
theorem weight_mul (h₀ : w = 0 → σ = 0) (hA : EndsInStrip σ A) (t : Space) :
    letI x := ((f (ofSpace t - A.1) - f (ofSpace t - A.2)) * I).re
    w * (x / w) = x := mul_div_cancel_of_imp' fun h => by
  --> ⊢ ((f (ofSpace t - A.1) - f (ofSpace t - A.2)) * I).re = 0
  have e {p : ComplexPoint} (hp : ‖p.im‖ ≤ σ) : (f (ofSpace t - p)).im = 0 := by
    rw [ComplexPoint.ext (p := p) (q := ofSpace p.re) rfl (norm_le_zero_iff.1 (hp.trans_eq (h₀ h))),
      ← ofSpace_sub, hf.real, Complex.ofReal_im]
  simp [e hA.1, e hA.2]

/-- A dipole costs no more than it would among independent electrons. -/
theorem holderCostLe (hw : 0 ≤ w) (h₀ : w = 0 → σ = 0)
    (h : OnStrip f σ (fun z => cosh (2 / w * z.im) - 1) Λ) (hA : EndsInStrip σ A)
    (hK : TraceLe K k) : HolderCostLe (complexKick f A) K w (w * Λ * ν + k) := by
  have int := hf.integrable_bias (2 / w)
  --> int : ∀ (p : ComplexPoint), Integrable (bias f (2 / w) p) volume
  refine ⟨hw, hf.kick.integrable A, hf.kick.memLp A, _, k, hK,
    ((int A.2).fun_add (int (star A.1))).div_const 2, ?_, fun t =>
      ⟨_, (Complex.norm_exp _).trans (congrArg exp (hf.weight_mul h₀ hA t).symm), ?_⟩⟩
  --> ⊢ (w * ∫ (t : Space), (bias f (2 / w) A.2 t + bias f (2 / w) (star A.1) t) / 2) * ν + k ≤ w * Λ * ν + k
  · have := ν_pos
    --> this : 0 < ν
    grw [integral_div, integral_add (int _) (int _), hf.integral_bias_le h hA.2,
      hf.integral_bias_le h (by simpa using hA.1), add_self_div_two]
  --> t : Space
  --> ⊢ rexp (((f (ofSpace t - A.1) - f (ofSpace t - A.2)) * I).re / w) ≤ 1 + (bias f (2 / w) A.2 t + bias f (2 / w) (star A.1) t) / 2
  · obtain ⟨α, β, e, hα, hβ⟩ := hf.exists_ends w A t
    --> α β : ℝ;  e : rexp (((f (ofSpace t - A.1) - f (ofSpace t - A.2)) * I).re / w) = α * β
    --> hα : α ^ 2 ≤ 1 + bias f (2 / w) A.2 t;  hβ : β ^ 2 ≤ 1 + bias f (2 / w) (star A.1) t
    linarith [two_mul_le_add_sq α β]

end Continues

end Jellium.Growth

end Jellium.Upper.Growth.Kicks

section Jellium.Upper.Sharp.Phases

/-!
# The phases of the certificate

Each phase is a sum of a few Laguerre series with different widths, so that it can have both a
narrow core and a long tail. All data are admissible.

We identify the formulas of `Series.py` with entire functions of the squared length, so that the
ends of a dipole may later be complex. The main statement is `isPhase_dataPhase`.
-/

open Real Finset Numerics Jellium.Math
open scoped Shortcuts ComplexConjugate

noncomputable section

namespace Jellium.Sharp

/-- Derivative number `o` of series `s`, by the squared length. -/
def dataSeries (o s : ℕ) : Series := ⟨series_size s, series_width s, series_coeff o s⟩

/-- Derivative number `o` of phase `e`, as an entire function of the squared length. -/
def phaseOfSq (o e : ℕ) (t : ℂ) : ℂ :=
  ∑ k ∈ range (phase_size e), (dataSeries o (phase_first e + k)).ofSq t

/-- Phase `e`, as a function on space. The first two are the pair phases `J`. -/
def dataPhase (e : ℕ) (x : Space) : ℝ := phase_value 0 e (‖x‖ ^ 2)

variable (o s e : ℕ)

theorem series_width_pos : 0 < series_width s := exp_pos _

theorem series_height_eq : series_height o s = (dataSeries o s).height := rfl

theorem derived_dataSeries : (dataSeries o s).derived = dataSeries (o + 1) s :=
  congrArg (Series.mk _ _) <|
    funext fun n => by rw [series_coeff.eq_1 (o + 1), ite_eq_right o.succ_ne_zero]; /-> ⊢ -((dataSeries o s).coeff n / 2 + ∑ m ∈ range (dataSeries o s).size, if n < m then (dataSeries o s).coeff m else 0) / (dataSeries o s).width ^ 2 = -(series_coeff (o + 1 - 1) s n / 2 + ∑ m ∈ range (series_size s), if n < m then series_coeff (o + 1 - 1) s m else 0) / series_width s ^ 2 -/ rfl

/-- The checker has the coefficients of Laguerre's polynomials. -/
theorem laguerreFun_eq_sum {n N : ℕ} (h : n < N) (t : ℂ) :
    laguerreFun n t = (∑ k ∈ range N, series_laguerre n k * t ^ k) * Complex.exp (-t / 2) := by
  have next (n k : ℕ) :
      series_laguerre n (k + 1) = (k - n) / ((k + 1.5) * (k + 1)) * series_laguerre n k := by
    push_cast [series_laguerre, prod_range_succ]; /-> ⊢ (∏ x ∈ range n, (↑x + 1.5) / (↑x + 1)) * ((∏ x ∈ range k, (↑x - ↑n) / ((↑x + 1.5) * (↑x + 1))) * ((↑k - ↑n) / ((↑k + 1.5) * (↑k + 1)))) = (↑k - ↑n) / ((↑k + 1.5) * (↑k + 1)) * ((∏ x ∈ range n, (↑x + 1.5) / (↑x + 1)) * ∏ x ∈ range k, (↑x - ↑n) / ((↑x + 1.5) * (↑x + 1))) -/ ring
  have lower (n k : ℕ) :
      series_laguerre n k = (n + 1 - k) / (n + 1.5) * series_laguerre (n + 1) k := by
    induction k with
    --> ⊢ series_laguerre n 0 = (↑n + 1 - ↑0) / (↑n + 1.5) * series_laguerre (n + 1) 0
    | zero => push_cast [series_laguerre, prod_range_succ, prod_range_zero]; /-> ⊢ (∏ x ∈ range n, (↑x + 1.5) / (↑x + 1)) * 1 = (↑n + 1 - 0) / (↑n + 1.5) * ((∏ x ∈ range n, (↑x + 1.5) / (↑x + 1)) * ((↑n + 1.5) / (↑n + 1)) * 1) -/ field
    --> ih : series_laguerre n k = (↑n + 1 - ↑k) / (↑n + 1.5) * series_laguerre (n + 1) k
    --> ⊢ series_laguerre n (k + 1) = (↑n + 1 - ↑(k + 1)) / (↑n + 1.5) * series_laguerre (n + 1) (k + 1)
    | succ k ih => push_cast [next, ih]; /-> ⊢ (↑k - ↑n) / ((↑k + 1.5) * (↑k + 1)) * ((↑n + 1 - ↑k) / (↑n + 1.5) * series_laguerre (n + 1) k) = (↑n + 1 - (↑k + 1)) / (↑n + 1.5) * ((↑k - (↑n + 1)) / ((↑k + 1.5) * (↑k + 1)) * series_laguerre (n + 1) k) -/ ring
  induction n using Nat.twoStepInduction generalizing N with
  | zero | one =>
    obtain ⟨N, rfl⟩ := Nat.exists_eq_add_of_le' h
    norm_num [laguerreFun, series_laguerre, sum_range_succ', prod_range_succ', neg_add_eq_sub]
  | more n h₀ h₁ =>
    -- They obey the same recurrence.
    --> h₀ : ∀ {N : ℕ}, n < N → laguerreFun n t = (∑ k ∈ range N, ↑(series_laguerre n k) * t ^ k) * Complex.exp (-t / 2)
    --> h₁ : ∀ {N : ℕ}, n + 1 < N → laguerreFun (n + 1) t = (∑ k ∈ range N, ↑(series_laguerre (n + 1) k) * t ^ k) * Complex.exp (-t / 2)
    --> h : n + 2 < N
    --> ⊢ laguerreFun (n + 2) t = (∑ k ∈ range N, ↑(series_laguerre (n + 2) k) * t ^ k) * Complex.exp (-t / 2)
    have step (k : ℕ) : series_laguerre (n + 2) k =
        (n + 2 : ℝ)⁻¹ *
          ((2 * n + 7 / 2) * series_laguerre (n + 1) k - (n + 3 / 2) * series_laguerre n k -
            if k = 0 then 0 else series_laguerre (n + 1) (k - 1)) := by
      cases k <;> push_cast [next, lower n, lower (n + 1), Nat.add_one_ne_zero] <;> field
    have shift : t * laguerreFun (n + 1) t = (∑ k ∈ range (N - 1 + 1),
        (if k = 0 then 0 else series_laguerre (n + 1) (k - 1) : ℝ) * t ^ k) * .exp (-t / 2) := by
      simp [@h₁ (N - 1) (by omega), sum_range_succ', pow_succ, ← mul_assoc, ← sum_mul]; /-> ⊢ t * ∑ k ∈ range (N - 1), ↑(series_laguerre (n + 1) k) * t ^ k = (∑ i ∈ range (N - 1), ↑(series_laguerre (n + 1) i) * t ^ i) * t -/ ring
    rw [laguerreFun, sub_mul, shift, @h₀ N (by omega), @h₁ N (by omega),
      Nat.sub_add_cancel (by omega)]
    --> ⊢ ((2 * ↑n + 7 / 2) * ((∑ k ∈ range N, ↑(series_laguerre (n + 1) k) * t ^ k) * Complex.exp (-t / 2)) - (∑ k ∈ range N, ↑(if k = 0 then 0 else series_laguerre (n + 1) (k - 1)) * t ^ k) * Complex.exp (-t / 2) - (↑n + 3 / 2) * ((∑ k ∈ range N, ↑(series_laguerre n k) * t ^ k) * Complex.exp (-t / 2))) / (↑n + 2) = …
    push_cast [step, mul_assoc, sub_mul, ← mul_sum, sum_sub_distrib]
    --> ⊢ … = (↑n + 2)⁻¹ * ((2 * ↑n + 7 / 2) * ((∑ i ∈ range N, ↑(series_laguerre (n + 1) i) * t ^ i) * Complex.exp (-t / 2)) - (↑n + 3 / 2) * ((∑ i ∈ range N, ↑(series_laguerre n i) * t ^ i) * Complex.exp (-t / 2)) - (∑ x ∈ range N, ↑(if x = 0 then 0 else series_laguerre (n + 1) (x - 1)) * t ^ x) * Complex.exp (-t / 2))
    ring

/-- Horner's rule in the checker gives the value of the Laguerre series. -/
theorem series_value_eq (t : ℝ) : series_value o s t = (dataSeries o s).ofSq t := by
  have horner (N t a) :
      series_horner N o s t a = ∑ k ∈ range N, series_power o s k * t ^ k + a * t ^ N := by
    induction N generalizing a with
    --> ⊢ series_horner 0 o s t a = ∑ k ∈ range 0, series_power o s k * t ^ k + a * t ^ 0
    | zero => simp [series_horner]
    --> ih : ∀ (a : ℝ), series_horner N o s t a = ∑ k ∈ range N, series_power o s k * t ^ k + a * t ^ N
    --> ⊢ series_horner (N + 1) o s t a = ∑ k ∈ range (N + 1), series_power o s k * t ^ k + a * t ^ (N + 1)
    | succ N ih => rw [series_horner]; simp [ih, sum_range_succ]; /-> ⊢ ∑ k ∈ range N, series_power o s k * t ^ k + (series_power o s N + t * a) * t ^ N = ∑ k ∈ range N, series_power o s k * t ^ k + series_power o s N * t ^ N + a * t ^ (N + 1) -/ ring
  push_cast [series_value, horner, series_power, zero_mul, add_zero, sum_mul]
  --> ⊢ ∑ x ∈ range (series_size s), ∑ x_1 ∈ range (series_size s), ↑(series_coeff o s x_1) * ↑(series_laguerre x_1 x) * (↑t / ↑(series_width s) ^ 2) ^ x * Complex.exp (-(↑t / ↑(series_width s) ^ 2) / 2) = (dataSeries o s).ofSq ↑t
  refine sum_comm.trans (sum_congr rfl fun n hn => ?_)
  --> n : ℕ;  hn : n ∈ range (dataSeries o s).size
  --> ⊢ ∑ x ∈ range (series_size s), ↑(series_coeff o s n) * ↑(series_laguerre n x) * (↑t / ↑(series_width s) ^ 2) ^ x * … = ↑((dataSeries o s).coeff n) * laguerreFun n (↑t / ↑(dataSeries o s).width ^ 2)
  simp [laguerreFun_eq_sum (mem_range.1 hn), dataSeries, sum_mul, mul_sum, mul_assoc]

theorem phase_value_eq (t : ℝ) : phase_value o e t = phaseOfSq o e t := by
  simp only [phase_value, phaseOfSq, Complex.ofReal_sum, series_value_eq]

theorem ofReal_dataPhase (x : Space) : dataPhase e x = phaseOfSq 0 e (‖x‖ ^ 2 : ℝ) :=
  phase_value_eq ..

theorem hasDerivAt_phaseOfSq (t : ℂ) : HasDerivAt (phaseOfSq o e) (phaseOfSq (o + 1) e t) t :=
  .fun_sum fun _ _ => derived_dataSeries .. ▸ Series.hasDerivAt_ofSq _ t

@[fun_prop]
theorem differentiable_phaseOfSq : Differentiable ℂ (phaseOfSq o e) :=
  fun t => (hasDerivAt_phaseOfSq o e t).differentiableAt

@[fun_prop]
theorem continuous_phaseOfSq : Continuous (phaseOfSq o e) :=
  (differentiable_phaseOfSq o e).continuous

theorem phaseOfSq_conj (t : ℂ) : phaseOfSq o e (conj t) = conj (phaseOfSq o e t) := by
  simp only [phaseOfSq, map_sum, Series.conj_ofSq]

theorem isSchwartz_phaseOfSq : IsSchwartz fun x => phaseOfSq o e (‖x‖ ^ 2 : ℝ) :=
  .sum fun k _ =>
    (Series.isSchwartz (F := dataSeries o (phase_first e + k)) (series_width_pos _)).congr
      fun x => by rw [Series.ofReal_eval, Complex.ofReal_pow]

/-- Whatever the data, a phase is smooth, rapidly decreasing and radial. -/
theorem isPhase_dataPhase : IsPhase (dataPhase e) :=
  ⟨(isSchwartz_phaseOfSq 0 e).congr fun x => (ofReal_dataPhase e x).symm,
    fun x y h => by rw [dataPhase, h, dataPhase]⟩

end Jellium.Sharp

end

end Jellium.Upper.Sharp.Phases

section Jellium.Upper.Sharp.Strip.Values

/-!
# The phases and the dressed hole of the certificate, at complex points

The *phases* `0` and `1` are the pair functions `J` of the kick, and the phase `2` is that of the
move. The *dressed hole* is a radial orbital that the certificate offers as a solution of the sea in
the field of one end. We show that `Evaluate.py` computes both at complex points, and prove its
bounds on their tails.

## Main statements

* `strip_phase_eq` and `strip_hole_eq`: the values.
* `norm_le_strip_phase_bound` and `norm_holeProfile_le_tail`: the bounds.
* `continues_complexPhase`: the theory of complex kicks applies to these phases.
-/

open Real Finset Numerics Jellium.Math Jellium.Growth
open Complex (I)
open scoped Shortcuts ComplexConjugate

noncomputable section

namespace Jellium.Sharp

/-- The complex number with the parts `f 0` and `f 1`. -/
def ofParts (f : ℕ → ℝ) : ℂ := ⟨f 0, f 1⟩

variable (a b c d : ℝ) (z : ℂ) (far e s : ℕ) {x y : ℝ}

theorem ofParts_sum (f : ℕ → ℕ → ℝ) (S : Finset ℕ) :
    ofParts (fun p => ∑ i ∈ S, f p i) = ∑ i ∈ S, ofParts (f · i) :=
  Complex.ext (by simp [ofParts]) (by simp [ofParts])

theorem ofParts_mul (f : ℕ → ℝ) : ofParts (a * f ·) = a * ofParts f := by
  simp [ofParts, Complex.ext_iff]

theorem strip_product_eq : ofParts (strip_product · a b c d) = ⟨a, b⟩ * ⟨c, d⟩ := rfl

theorem strip_quotient_eq : ofParts (strip_quotient · a b c d) = ⟨a, b⟩ / ⟨c, d⟩ := by
  apply Complex.ext <;>
    simp [ofParts, strip_quotient, strip_product, Complex.div_re, Complex.div_im] <;> ring

theorem norm_le_strip_modulus : ‖z‖ ≤ strip_modulus z.re z.im :=
  sqrt_le_sqrt (le_add_of_nonneg_right (by norm_num))

theorem strip_cosh_eq : strip_cosh = cosh := funext fun x => (cosh_eq x).symm

theorem strip_sinh_eq : strip_sinh = sinh := funext fun x => (sinh_eq x).symm

/-! ### The phases -/

/-- The checker sums a series by the recurrence of the Laguerre functions. -/
theorem strip_series_from_eq (N n : ℕ) {u v : ℝ} (h : ⟨c, d⟩ = laguerreFun n ⟨u, v⟩)
    (h' : ((2 * n + 3 / 2 - ⟨u, v⟩) * ⟨c, d⟩ - (n + 1 / 2) * ⟨a, b⟩) / (n + 1) =
      laguerreFun (n + 1) ⟨u, v⟩) :
    ofParts (strip_series_from N · s n u v a b c d) =
      ∑ i ∈ range N, series_coeff 0 s (n + i) * laguerreFun (n + i) ⟨u, v⟩ := by
  induction N generalizing n a b c d with
  --> ⊢ (ofParts fun x => strip_series_from 0 x s n u v a b c d) = ∑ i ∈ range 0, …
  | zero => simp [strip_series_from, ofParts, Complex.ext_iff]
  | succ N ih =>
    --> ih : ∀ (a b c d : ℝ) (n : ℕ), { re := c, im := d } = laguerreFun n { re := u, im := v } → ((2 * ↑n + 3 / 2 - { re := u, im := v }) * { re := c, im := d } - (↑n + 1 / 2) * { re := a, im := b }) / (↑n + 1) = laguerreFun (n + 1) { re := u, im := v } → (ofParts fun x => strip_series_from N x s n u v a b c d) = ∑ i ∈ range N, ↑(series_coeff 0 s (n + i)) * laguerreFun (n + i) { re := u, im := v }
    --> ⊢ (ofParts fun x => strip_series_from (N + 1) x s n u v a b c d) = ∑ i ∈ range (N + 1), …
    have next : ⟨((2 * n + 1.5 - u) * c + v * d - (n + 0.5) * a) / (n + 1),
          ((2 * n + 1.5 - u) * d - v * c - (n + 0.5) * b) / (n + 1)⟩ =
        laguerreFun (n + 1) ⟨u, v⟩ := by
      rw [← h', ← Nat.cast_add_one (R := ℂ), Complex.div_natCast]
      --> ⊢ … = { re := ((2 * ↑n + 3 / 2 - { re := u, im := v }) * { re := c, im := d } - (↑n + 1 / 2) * { re := a, im := b }).re / ↑(n + 1), im := ((2 * ↑n + 3 / 2 - { re := u, im := v }) * { re := c, im := d } - (↑n + 1 / 2) * { re := a, im := b }).im / ↑(n + 1) }
      norm_num [sub_eq_add_neg]
    simp only [sum_range_succ', add_zero, ← h, ← add_assoc, add_right_comm n _ 1]
    --> ⊢ … = ∑ x ∈ range N, ↑(series_coeff 0 s (n + 1 + x)) * laguerreFun (n + 1 + x) { re := u, im := v } + ↑(series_coeff 0 s n) * { re := c, im := d }
    rw [← ih c d _ _ _ next (by rw [laguerreFun, next, h]; push_cast; ring), add_comm _ (_ * _)]
    --> ⊢ … = … + ofParts fun x => strip_series_from N x s (n + 1) u v c d (((2 * ↑n + 1.5 - u) * c + v * d - (↑n + 0.5) * a) / (↑n + 1)) (((2 * ↑n + 1.5 - u) * d - v * c - (↑n + 0.5) * b) / (↑n + 1))
    simp [strip_series_from.eq_1 (N + 1), ofParts, Complex.ext_iff]

/-- The checker's `strip_phase` is the phase at the complex distance `z`. -/
theorem strip_phase_eq : ofParts (strip_phase · e z.re z.im) = phaseOfSq 0 e (z ^ 2) := by
  refine (ofParts_sum _ _).trans (sum_congr rfl fun k _ => ?_)
  --> k : ℕ;  x✝ : k ∈ range (phase_size e)
  --> ⊢ (ofParts fun x => strip_series x (phase_first e + k) z.re z.im) = (dataSeries 0 (phase_first e + k)).ofSq (z ^ 2)
  have start (u v : ℝ) : ⟨exp (-u / 2) * cos (-v / 2), exp (-u / 2) * sin (-v / 2)⟩ =
      Complex.exp (-⟨u, v⟩ / 2) := by simp [Complex.ext_iff, Complex.exp_re, Complex.exp_im]
  refine (strip_series_from_eq _ _ _ _ _ _ 0 (start _ _) ?_).trans ?_
  · simp [start, laguerreFun, show (⟨0, 0⟩ : ℂ) = 0 from rfl]
  --> ⊢ ∑ i ∈ range (series_size (phase_first e + k)), ↑(series_coeff 0 (phase_first e + k) (0 + i)) * laguerreFun (0 + i) { re := (z.re * z.re - z.im * z.im) / series_width (phase_first e + k) ^ 2, im := (z.re * z.im + z.im * z.re) / series_width (phase_first e + k) ^ 2 } = …
  · simp only [Series.ofSq, zero_add, ← Complex.ofReal_pow, Complex.div_ofReal, sq z]; /-> ⊢ ∑ x ∈ …, ↑(series_coeff 0 (phase_first e + k) x) * laguerreFun x … = ∑ x ∈ range (dataSeries 0 (phase_first e + k)).size, ↑((dataSeries 0 (phase_first e + k)).coeff x) * laguerreFun x { re := (z * z).re / (dataSeries 0 (phase_first e + k)).width ^ 2, im := (z * z).im / (dataSeries 0 (phase_first e + k)).width ^ 2 } -/ rfl

theorem strip_slope_mem : strip_slope far s ∈ Set.Ioo 0 1 :=
  ⟨by unfold strip_slope; positivity, (div_lt_one (by positivity)).2 (by simp [exp_pos])⟩

theorem strip_series_rate_pos : 0 < strip_series_rate far s :=
  div_pos (strip_slope_mem far s).1 (by positivity [series_width_pos s])

theorem strip_series_peak_nonneg : 0 ≤ strip_series_peak far s y :=
  mul_nonneg ((dataSeries 0 s).height_nonneg (strip_slope_mem far s)) (exp_nonneg _)

variable {a b z}

/-- The Gaussian envelope of one series. -/
theorem norm_dataSeries_le (h : IsSquareOf z a b) (hx : x ^ 2 ≤ a ^ 2) (hy : |b| ≤ y) :
    ‖(dataSeries 0 s).ofSq z‖ ≤
      strip_series_peak far s y * exp (-strip_series_rate far s * x ^ 2) := by
  have hl := strip_slope_mem far s
  --> hl : strip_slope far s ∈ Set.Ioo 0 1
  have l₀ := hl.1
  --> l₀ : 0 < strip_slope far s
  have := (dataSeries 0 s).height_nonneg hl
  --> this : 0 ≤ (dataSeries 0 s).height (strip_slope far s)
  grw [Series.norm_ofSq_le _ h hl, ← sq_abs b, hy, ← hx, strip_series_peak, mul_assoc, ← exp_add]
  --> ⊢ (dataSeries 0 s).height (strip_slope far s) * rexp ((y ^ 2 / strip_slope far s - strip_slope far s * x ^ 2) / (2 * (dataSeries 0 s).width ^ 2)) ≤ strip_series_height far s * rexp (y ^ 2 / strip_slope far s / (2 * series_width s ^ 2) + -strip_series_rate far s * x ^ 2)
  refine mul_le_mul_of_nonneg_left (exp_le_exp.2 (le_of_eq ?_)) this
  --> ⊢ … / (2 * (dataSeries 0 s).width ^ 2) = … + -strip_series_rate far s * x ^ 2
  simp only [strip_series_rate, dataSeries]
  --> ⊢ … / (2 * series_width s ^ 2) = … + -(strip_slope far s / (2 * series_width s ^ 2)) * x ^ 2
  ring

/-- A phase is below the sum of the envelopes of its series. -/
theorem norm_le_strip_phase_bound (h : IsSquareOf z a b) (hx : x ^ 2 ≤ a ^ 2) (hy : |b| ≤ y) :
    ‖phaseOfSq 0 e z‖ ≤ strip_phase_bound far e x y :=
  norm_sum_le_of_le _ fun _ _ => norm_dataSeries_le far _ h hx hy

theorem isSquareOf_dot (p : ComplexPoint) : IsSquareOf (p.dot p) ‖p.re‖ ‖p.im‖ := by
  simpa [ComplexPoint.re, ComplexPoint.im, ComplexPoint.dot, sq] using IsSquareOf.vector p.re p.im

/-- Phase `e`, at a complex point. -/
def complexPhase (p : ComplexPoint) : ℂ := phaseOfSq 0 e (p.dot p)

/-- A phase is entire, and decays in real directions. -/
theorem continues_complexPhase : Continues (complexPhase e) (dataPhase e) := by
  refine ⟨?_, fun x => by rw [ofReal_dataPhase, complexPhase, ComplexPoint.dot_ofSpace_self]; /-> x : Space  ⊢ phaseOfSq 0 e (↑‖x‖ ^ 2) = phaseOfSq 0 e ↑(‖x‖ ^ 2) -/ simp,
    fun p => by simp [complexPhase, ← phaseOfSq_conj, ComplexPoint.dot]⟩
  --> ⊢ IsEntireField fun p t => complexPhase e (ofSpace t - p)
  unfold complexPhase phaseOfSq
  --> ⊢ IsEntireField fun p t => ∑ k ∈ range (phase_size e), (dataSeries 0 (phase_first e + k)).ofSq ((ofSpace t - p).dot (ofSpace t - p))
  induction phase_size e with
  | zero =>
    --> ⊢ IsEntireField fun p t => ∑ k ∈ range 0, …
    exact .const measurable_const (MeasureTheory.integrable_zero ..) fun _ => le_refl ‖(0 : ℂ)‖
  | succ k ih =>
    --> k : ℕ
    --> ih : IsEntireField fun p t => ∑ k ∈ range k, (dataSeries 0 (phase_first e + k)).ofSq ((ofSpace t - p).dot (ofSpace t - p))
    --> ⊢ IsEntireField fun p t => ∑ k ∈ range (k + 1), …
    simp only [sum_range_succ]
    --> ⊢ IsEntireField fun p t => ∑ k ∈ range k, … + (dataSeries 0 (phase_first e + k)).ofSq ((ofSpace t - p).dot (ofSpace t - p))
    generalize phase_first e + k = s
    --> s : ℕ  ⊢ IsEntireField fun p t => … + (dataSeries 0 s).ofSq …
    have pos := strip_series_rate_pos 0 s
    --> pos : 0 < strip_series_rate 0 s
    have hd : Differentiable ℂ fun p : ComplexPoint => (dataSeries 0 s).ofSq (p.dot p) := by
      unfold ComplexPoint.dot; /-> ⊢ Differentiable ℂ fun p => (dataSeries 0 s).ofSq (∑ i, p i * p i) -/ fun_prop
    refine ih.add (.of_gaussian
      (C := fun p => strip_series_peak 0 s ‖p.im‖ * exp (strip_series_rate 0 s * ‖p.re‖ ^ 2))
      (half_pos pos) (fun p => hd.continuous.comp (continuous_ofSpace.sub continuous_const))
      (fun t => hd.comp (differentiable_id.const_sub _)) (by unfold strip_series_peak; /-> ⊢ Continuous fun p => strip_series_height 0 s * rexp (‖p.im‖ ^ 2 / strip_slope 0 s / (2 * series_width s ^ 2)) * rexp (strip_series_rate 0 s * ‖p.re‖ ^ 2) -/ fun_prop)
      fun p t =>
        (norm_dataSeries_le (y := ‖p.im‖) 0 s (isSquareOf_dot _) le_rfl (by simp)).trans ?_)
    --> p : ComplexPoint;  t : Space
    --> ⊢ strip_series_peak 0 s ‖p.im‖ * rexp (-strip_series_rate 0 s * ‖(ofSpace t - p).re‖ ^ 2) ≤ strip_series_peak 0 s ‖p.im‖ * rexp (strip_series_rate 0 s * ‖p.re‖ ^ 2) * gaussian (strip_series_rate 0 s / 2) t
    rw [mul_assoc, gaussian, ← exp_add, ComplexPoint.re_sub, ComplexPoint.re_ofSpace]
    --> ⊢ strip_series_peak 0 s ‖p.im‖ * rexp (-strip_series_rate 0 s * ‖t - p.re‖ ^ 2) ≤ strip_series_peak 0 s ‖p.im‖ * rexp (strip_series_rate 0 s * ‖p.re‖ ^ 2 + -(strip_series_rate 0 s / 2) * ‖t‖ ^ 2)
    refine mul_le_mul_of_nonneg_left (exp_le_exp.2 ?_) (strip_series_peak_nonneg ..)
    --> ⊢ -strip_series_rate 0 s * ‖t - p.re‖ ^ 2 ≤ strip_series_rate 0 s * ‖p.re‖ ^ 2 + …
    linear_combination strip_series_rate 0 s / 2 *
      (pow_le_pow_left₀ (norm_nonneg t) (norm_le_norm_sub_add t p.re) 2).trans add_sq_le

/-! ### The dressed hole -/

/-- The dressed hole, as a function of the complex distance from its end. -/
def holeProfile (z : ℂ) : ℂ :=
  ∑ i ∈ range (strip_spheres + 1), ofParts (strip_source i) * sphereHole (strip_sphere i) z

/-- The dressed hole, at the complex vector `p` from its end. -/
def dressedHole (p : ComplexPoint) : ℂ := holeProfile p.length

@[fun_prop] theorem differentiable_holeProfile : Differentiable ℂ holeProfile := by
  unfold holeProfile; /-> ⊢ Differentiable ℂ fun z => ∑ i ∈ range (strip_spheres + 1), ofParts (strip_source i) * sphereHole (strip_sphere i) z -/ fun_prop

theorem holeProfile_neg (z : ℂ) : holeProfile (-z) = holeProfile z := by
  simp only [holeProfile, sphereHole_neg]

theorem norm_holeProfile_le (h : |z.im| ≤ y) : ‖holeProfile z‖ ≤ strip_source_mass * exp y :=
  (norm_sum_le_of_le _ fun _ _ => norm_mul_le_of_le (norm_le_strip_modulus _)
    ((sphereHole_entire _ z).2.trans (exp_le_exp.2 h))).trans (sum_mul ..).ge

theorem strictMono_strip_sphere : StrictMono strip_sphere :=
  strictMono_nat_of_lt_succ fun i => by cases i <;> simp [strip_sphere, strip_sphere_step, exp_pos]

theorem strip_sphere_nonneg (i : ℕ) : 0 ≤ strip_sphere i :=
  strictMono_strip_sphere.monotone i.zero_le

theorem strip_sphere_sinc_eq : ∀ i, csinc (strip_sphere i) = strip_sphere_sinc i
  | 0 => csinc_zero
  | i + 1 => by
    --> ⊢ csinc ↑(strip_sphere (i + 1)) = ↑(strip_sphere_sinc (i + 1))
    have : strip_sphere (i + 1) ≠ 0 := (strictMono_strip_sphere i.succ_pos).ne'
    simp [strip_sphere_sinc, ← mul_csinc, this]

theorem sin_cos_eq_mk (z : ℂ) :
    z.sin = ⟨sin z.re * cosh z.im, cos z.re * sinh z.im⟩ ∧
    z.cos = ⟨cos z.re * cosh z.im, -(sin z.re * sinh z.im)⟩ := by
  simp [Complex.mk_eq_add_mul_I, z.sin_eq, z.cos_eq, sub_eq_add_neg]

theorem norm_sin_cos_le_cosh (h : |z.im| ≤ |y|) : ‖z.sin‖ ≤ cosh y ∧ ‖z.cos‖ ≤ cosh y := by
  grw [← cosh_le_cosh.2 h]
  --> ⊢ ‖Complex.sin z‖ ≤ cosh z.im ∧ ‖Complex.cos z‖ ≤ cosh z.im
  simp only [sin_cos_eq_mk z, Complex.norm_eq_sqrt_sq_add_sq, sqrt_le_left (cosh_pos _).le, neg_sq,
    mul_pow, cosh_sq, cos_sq']
  --> ⊢ sin z.re ^ 2 * (sinh z.im ^ 2 + 1) + (1 - sin z.re ^ 2) * sinh z.im ^ 2 ≤ sinh z.im ^ 2 + 1 ∧ (1 - sin z.re ^ 2) * (sinh z.im ^ 2 + 1) + sin z.re ^ 2 * sinh z.im ^ 2 ≤ sinh z.im ^ 2 + 1
  constructor <;> linarith [sin_sq_le_one z.re, sq_nonneg (sin z.re)]

/-- The checker evaluates the hole by Lommel's formula. -/
theorem strip_hole_eq (h : z.im ≠ 0) : ofParts (strip_hole · z.re z.im) = holeProfile z := by
  have sinc : csinc z = z.sin / ⟨z.re, z.im⟩ := by
    rw [← mul_csinc, mul_div_cancel_left₀ _ (ne_of_apply_ne Complex.im h)]
  rw [(sin_cos_eq_mk z).1, ← strip_quotient_eq] at sinc
  --> sinc : csinc z = ofParts fun x => strip_quotient x (sin z.re * cosh z.im) (cos z.re * sinh z.im) z.re z.im
  simp only [strip_hole, strip_cosh_eq, strip_sinh_eq]
  rw [ofParts_mul, ofParts_sum, mul_sum]
  refine sum_congr rfl fun i _ => ?_
  --> i : ℕ;  x✝ : i ∈ range (strip_spheres + 1)  ⊢ (long)
  rw [strip_quotient_eq, sphereHole_eq _ _
      (by rw [sub_ne_zero, Ne, sq_eq_sq_iff_eq_or_eq_neg]; /-> ⊢ ¬(z = ↑(strip_sphere i) ∨ z = -↑(strip_sphere i)) -/ rintro (rfl | rfl) <;> simp at h),
    mul_left_comm _ 3, ← mul_div_assoc (ofParts _), strip_sphere_sinc_eq, (sin_cos_eq_mk z).2, sinc]
  congr 2 <;>
    simp [ofParts, strip_product, strip_sphere_cos, sq, Complex.ext_iff, Complex.cos_ofReal_re]

/-- Beyond the spheres, the hole falls like the inverse square of the distance. -/
theorem norm_holeProfile_le_tail {t : ℝ} (hx : strip_sphere strip_spheres < x) (ht : 1 ≤ t)
    (hz : t * x ≤ ‖z‖) (hy : |z.im| ≤ y) : ‖holeProfile z‖ ≤ strip_hole_tail x y / t ^ 2 := by
  have x₀ := (strip_sphere_nonneg _).trans_lt hx
  --> x₀ : 0 < x
  obtain ⟨hs, hc⟩ := norm_sin_cos_le_cosh (hy.trans (le_abs_self y))
  --> hs : ‖Complex.sin z‖ ≤ cosh y;  hc : ‖Complex.cos z‖ ≤ cosh y
  grw [← mul_csinc, norm_mul, ← hz, ← ht, one_mul, ← le_div_iff₀' x₀] at hs
  --> hs : ‖csinc z‖ ≤ cosh y / x
  have far : x ≤ ‖z‖ := by grw [← hz, ← ht, one_mul]
  have z₀ := norm_pos_iff.1 (x₀.trans_le far)
  -- We split off the term that falls like `cos z / z ^ 2`.
  --> z₀ : z ≠ 0
  rw [← sub_add_cancel (holeProfile z) (-3 * z.cos / z ^ 2 * ofParts fun part =>
      ∑ i ∈ range (strip_spheres + 1), strip_sphere_sinc i * strip_source i part),
    add_comm, strip_hole_tail, strip_cosh_eq, mul_add, add_div]
  refine norm_add_le_of_le ?_ ?_
  --> ⊢ ‖-3 * Complex.cos z / z ^ 2 * ofParts fun part => ∑ i ∈ range (strip_spheres + 1), strip_sphere_sinc i * strip_source i part‖ ≤ 3 * cosh y * (strip_modulus ((fun part => ∑ i ∈ range (strip_spheres + 1), strip_sphere_sinc i * strip_source i part) 0) ((fun part => ∑ i ∈ range (strip_spheres + 1), strip_sphere_sinc i * strip_source i part) 1) / x ^ 2) / t ^ 2
  · grw [norm_mul, norm_div, norm_mul, norm_pow, hc, ← hz, norm_le_strip_modulus (ofParts _)]
    --> ⊢ ‖-3‖ * cosh y / (t * x) ^ 2 * strip_modulus (ofParts …).re (ofParts fun part => …).im ≤ 3 * cosh y * (strip_modulus (… 0) ((fun part => ∑ i ∈ range (strip_spheres + 1), strip_sphere_sinc i * strip_source i part) 1) / x ^ 2) / t ^ 2
    exact le_of_eq (by simp [ofParts, field])
  --> ⊢ ‖holeProfile z - -3 * Complex.cos z / z ^ 2 * ofParts fun part => ∑ i ∈ range (strip_spheres + 1), strip_sphere_sinc i * strip_source i part‖ ≤ (3 * cosh y * ∑ i ∈ range (strip_spheres + 1), strip_source_size i * ((1 / x + |strip_sphere_sinc i| * (strip_sphere i / x) ^ 2) / (x ^ 2 - strip_sphere i ^ 2))) / t ^ 2
  rw [ofParts_sum, holeProfile, mul_sum, ← sum_sub_distrib, mul_sum, sum_div]
  --> ⊢ ‖∑ x ∈ range (strip_spheres + 1), (ofParts (strip_source x) * sphereHole (strip_sphere x) z - -3 * Complex.cos z / z ^ 2 * ofParts fun x_1 => strip_sphere_sinc x * strip_source x x_1)‖ ≤ ∑ i ∈ range (strip_spheres + 1), 3 * cosh y * (strip_source_size i * …) / t ^ 2
  refine norm_sum_le_of_le _ fun i hi => ?_
  --> i : ℕ;  hi : i ∈ range (strip_spheres + 1)
  --> ⊢ ‖ofParts (strip_source i) * sphereHole (strip_sphere i) z - -3 * Complex.cos z / z ^ 2 * ofParts fun x => strip_sphere_sinc i * strip_source i x‖ ≤ …
  have pos := sub_pos.2
    (pow_lt_pow_left₀ ((strictMono_strip_sphere.monotone (mem_range_succ_iff.1 hi)).trans_lt hx)
      (strip_sphere_nonneg i) two_ne_zero)
  --> pos : 0 < x ^ 2 - strip_sphere i ^ 2
  have low : t ^ 2 * (x ^ 2 - strip_sphere i ^ 2) ≤ ‖z ^ 2 - strip_sphere i ^ 2‖ := by
    grw [← norm_sub_norm_le, norm_pow, norm_pow, ← hz, Complex.norm_real, norm_eq_abs, sq_abs]
    --> ⊢ t ^ 2 * (x ^ 2 - strip_sphere i ^ 2) ≤ (t * x) ^ 2 - strip_sphere i ^ 2
    linear_combination strip_sphere i ^ 2 * one_le_pow₀ (n := 2) ht
  have ne := norm_pos_iff.1 (low.trans_lt' (by positivity))
  --> ne : z ^ 2 - ↑(strip_sphere i) ^ 2 ≠ 0
  trans ‖ofParts (strip_source i) * 3 *
    ((cos (strip_sphere i) * csinc z - strip_sphere_sinc i * (strip_sphere i / z) ^ 2 * z.cos) /
      (z ^ 2 - strip_sphere i ^ 2))‖
  --> ⊢ … ≤ ‖ofParts (strip_source i) * 3 * ((↑(cos (strip_sphere i)) * csinc z - ↑(strip_sphere_sinc i) * (↑(strip_sphere i) / z) ^ 2 * Complex.cos z) / (z ^ 2 - ↑(strip_sphere i) ^ 2))‖
  · rw [sphereHole_eq _ _ ne, strip_sphere_sinc_eq, ofParts_mul, Complex.ofReal_cos]
    --> ⊢ ‖ofParts (strip_source i) * (3 * ((Complex.cos ↑(strip_sphere i) * csinc z - ↑(strip_sphere_sinc i) * Complex.cos z) / (z ^ 2 - ↑(strip_sphere i) ^ 2))) - -3 * Complex.cos z / z ^ 2 * (↑(strip_sphere_sinc i) * ofParts (strip_source i))‖ ≤ ‖ofParts (strip_source i) * 3 * ((Complex.cos ↑(strip_sphere i) * csinc z - …) / (z ^ 2 - ↑(strip_sphere i) ^ 2))‖
    exact (congrArg _ (by field)).le
  --> ⊢ ‖ofParts (strip_source i) * 3 * ((↑(cos (strip_sphere i)) * csinc z - ↑(strip_sphere_sinc i) * (↑(strip_sphere i) / z) ^ 2 * Complex.cos z) / (z ^ 2 - ↑(strip_sphere i) ^ 2))‖ ≤ …
  grw [norm_mul, norm_div, ← low, norm_sub_le]
  --> ⊢ ‖ofParts (strip_source i) * 3‖ * ((‖↑(cos (strip_sphere i)) * csinc z‖ + ‖…‖) / (t ^ 2 * (x ^ 2 - strip_sphere i ^ 2))) ≤ …
  simp only [norm_mul, norm_pow, norm_div, Complex.norm_real, norm_eq_abs]
  --> ⊢ ‖ofParts (strip_source i)‖ * ‖3‖ * ((|cos (strip_sphere i)| * ‖csinc z‖ + |strip_sphere_sinc i| * (|strip_sphere i| / ‖z‖) ^ 2 * ‖Complex.cos z‖) / …) ≤ …
  grw [hs, hc, ← far, abs_cos_le_one, abs_of_nonneg (strip_sphere_nonneg i),
    show ‖ofParts _‖ ≤ strip_source_size i from norm_le_strip_modulus _]
  --> ⊢ strip_source_size i * ‖3‖ * ((1 * (cosh y / x) + … * cosh y) / (t ^ 2 * (x ^ 2 - strip_sphere i ^ 2))) ≤ 3 * cosh y * (strip_source_size i * ((1 / x + |strip_sphere_sinc i| * (strip_sphere i / x) ^ 2) / (x ^ 2 - strip_sphere i ^ 2))) / t ^ 2
  exact le_of_eq (by simp [field])

end Jellium.Sharp

end

end Jellium.Upper.Sharp.Strip.Values

section Jellium.Upper.Sharp.Strip.Charts

/-!
# Radial functions in a tube, layer by layer

A radial function of a complex point depends only on its complex length. We cover the possible
lengths by small squares, and enclose the values on each in a disc, by way of a local polynomial. A
*chart* collects the resulting bounds for each spherical layer of the real part.

The numerics are in `Lenses.py`, where a *lens* is a grid of squares and a *patch* is a disc with
its polynomial.

## Main statements

* `ChartChecks.extent_le`: the bounds of a chart hold at every point up to its height.
* `ChartChecks.norm_le_tail`: beyond the last layer, they fall like a power.
-/

open Real Finset Numerics Jellium.Math Jellium.Growth
open scoped Shortcuts

noncomputable section

namespace Jellium.Sharp

/-- The assertions of `Lenses.py`. -/
structure ChartChecks : Prop where
  patches : 0 < strip_patches ∧
    ∀ n < strip_patches, 0 < strip_inner n ∧
      strip_inner n < strip_outer n ∧ ∀ j < strip_samples n, 0 < |strip_node n j 1|
  lenses : ∀ lens < strip_lenses, 0 < strip_lens_step lens
  each : ∀ a < strip_charts / 49 + 1, ∀ b < 7, ∀ c < 7,
    strip_charts ≤ 49 * a + 7 * b + c ∨ strip_chart_holds (49 * a + 7 * b + c) = 1
  tails : ∀ n < strip_charts, strip_sphere strip_spheres < strip_edge - strip_chart_height n ∧
    (∀ k < phase_size (strip_chart_function n - 1),
      2 ≤ strip_series_rate 1 (phase_first (strip_chart_function n - 1) + k) * strip_edge ^ 2) ∧
    ∀ kind < 4,
      strip_tail (strip_chart_function n) (strip_chart_height n) ≤ strip_top n kind strip_last

/-- The functions that we can chart: the dressed hole and the phases, by the complex length. -/
def charted : ℕ → ℂ → ℂ
  | 0, z => holeProfile z
  | e + 1, z => phaseOfSq 0 e (z ^ 2)

/-- The four quantities that a chart bounds. -/
def extent (kind : ℕ) (z : ℂ) : ℝ :=
  if kind = 0 then z.re else if kind = 1 then -z.re else if kind = 2 then |z.im| else ‖z‖

/-- The number lies in a square of a lens. -/
def InSquare (lens column row sign : ℕ) (z : ℂ) : Prop :=
  z.re ∈ bin (strip_side lens) column ∧ (-1) ^ sign * z.im ∈ bin (strip_side lens) row

variable {f n kind lens i j sign : ℕ} {x y t : ℝ} {z : ℂ} {p : ComplexPoint}

theorem charted_succ : charted (f + 1) p.length = complexPhase f p := by
  rw [charted, p.length_sq, complexPhase]

theorem charted_of_sq (e : p.dot p = z ^ 2) : charted f p.length = charted f z := by
  obtain h | h := sq_eq_sq_iff_eq_or_eq_neg.1 (p.length_sq.trans e) <;> cases f <;>
    simp [h, charted, holeProfile_neg]

theorem extent_le_norm : extent kind z ≤ ‖z‖ := by
  unfold extent
  --> ⊢ (if kind = 0 then z.re else if kind = 1 then -z.re else if kind = 2 then |z.im| else ‖z‖) ≤ ‖z‖
  split_ifs
  --> h✝ : kind = 0  ⊢ z.re ≤ ‖z‖
  exacts [z.re_le_norm, (neg_le_abs _).trans z.abs_re_le_norm, z.abs_im_le_norm, le_rfl]

theorem extent_le_add (w : ℂ) : extent kind z ≤ strip_gauge kind w.re w.im + ‖z - w‖ := by
  grw [← extent_le_norm (kind := kind), extent, extent, strip_gauge, Complex.sub_re, Complex.sub_im]
  --> ⊢ (if kind = 0 then z.re else if kind = 1 then -z.re else if kind = 2 then |z.im| else ‖z‖) ≤ (if kind = 0 then w.re else if kind = 1 then -w.re else if kind = 2 then |w.im| else strip_modulus w.re w.im) + if kind = 0 then z.re - w.re else if kind = 1 then -(z.re - w.re) else if kind = 2 then |z.im - w.im| else ‖z - w‖
  split_ifs <;>
    linarith [abs_sub_abs_le_abs_sub z.im w.im, norm_sub_norm_le z w, norm_le_strip_modulus w]

/-- The crude bound holds on a whole disc. -/
theorem norm_charted_le (h : ‖z - ⟨x, y⟩‖ ≤ t) : ‖charted f z‖ ≤ strip_crude_near f x y t := by
  have re : |z.re - x| ≤ t := (Complex.abs_re_le_norm _).trans h
  have im : |z.im - y| ≤ t := (Complex.abs_im_le_norm _).trans h
  cases f
  --> ⊢ ‖charted 0 z‖ ≤ strip_crude_near 0 x y t
  exacts [norm_holeProfile_le (by grind),
    norm_le_strip_phase_bound 0 _ (isSquareOf_sq z) (sq_le_sq.2 (by grind)) (by grind)]

theorem strip_horner_eq (k : ℕ) (u w : ℂ) :
    ofParts (strip_horner k n · u.re u.im w.re w.im) =
      w * u ^ k + ∑ j ∈ range k, ofParts (strip_coefficient n j) * u ^ j := by
  induction k generalizing w with
  --> ⊢ (ofParts fun x => strip_horner 0 n x u.re u.im w.re w.im) = w * u ^ 0 + ∑ j ∈ range 0, …
  | zero => simp [ofParts, strip_horner]
  | succ k ih =>
    --> ih : ∀ (w : ℂ), (ofParts fun x => strip_horner k n x u.re u.im w.re w.im) = w * u ^ k + ∑ j ∈ range k, ofParts (strip_coefficient n j) * u ^ j
    --> ⊢ (ofParts fun x => strip_horner (k + 1) n x u.re u.im w.re w.im) = w * u ^ (k + 1) + ∑ j ∈ range (k + 1), …
    simp only [strip_horner.eq_1 (k + 1), sum_range_succ]
    --> ⊢ (ofParts fun x => if k + 1 = 0 then if x = 0 then w.re else w.im else strip_horner (k + 1 - 1) n x u.re u.im (w.re * u.re - w.im * u.im + strip_coefficient n (k + 1 - 1) 0) (w.re * u.im + w.im * u.re + strip_coefficient n (k + 1 - 1) 1)) = w * u ^ (k + 1) + (∑ j ∈ range k, … + ofParts (strip_coefficient n k) * u ^ k)
    exact (ih (w * u + ofParts (strip_coefficient n k))).trans (by ring)

theorem strip_root_eq (n : ℕ) : strip_root n = n.sqrt := by
  rw [Nat.eq_sqrt']
  --> ⊢ strip_root n ^ 2 ≤ n ∧ n < (strip_root n + 1) ^ 2
  fun_induction strip_root n
  --> ⊢ 0 ^ 2 ≤ 0 ∧ 0 < (0 + 1) ^ 2
  · simp
  --> h✝ : ¬x✝ = 0;  ih1✝ : strip_root (x✝ / 4) ^ 2 ≤ x✝ / 4 ∧ x✝ / 4 < (strip_root (x✝ / 4) + 1) ^ 2
  --> ⊢ strip_refine (2 * strip_root (x✝ / 4)) x✝ ^ 2 ≤ x✝ ∧ x✝ < (strip_refine (2 * strip_root (x✝ / 4)) x✝ + 1) ^ 2
  · unfold strip_refine; /-> ⊢ (if (2 * strip_root (x✝ / 4) + 1) ^ 2 ≤ x✝ then 2 * strip_root (x✝ / 4) + 1 else 2 * strip_root (x✝ / 4)) ^ 2 ≤ x✝ ∧ x✝ < ((if (2 * strip_root (x✝ / 4) + 1) ^ 2 ≤ x✝ then 2 * strip_root (x✝ / 4) + 1 else 2 * strip_root (x✝ / 4)) + 1) ^ 2 -/ grind

/-- A table of running maxima. -/
theorem le_running_max {F : ℕ → ℝ} (g : ℕ → ℝ)
    (h : ∀ k, F k = if k = 0 then g 0 else max (F (k - 1)) (g k)) (le : i ≤ j) :
    g i ≤ F j ∧ F i ≤ F j := by
  have mono := monotone_nat_of_le_succ (f := F) (fun k => by simp [h (k + 1)]) le
  --> mono : F i ≤ F j
  exact ⟨le_trans (by rw [h]; split_ifs with e <;> simp [e]) mono, mono⟩

theorem strip_top_le_beyond (h : i ≤ j) :
    strip_top n kind (min j strip_last) ≤ strip_beyond n kind i := by
  rw [min_comm, ← Nat.sub_sub_eq_min]
  --> ⊢ strip_top n kind (strip_last - (strip_last - j)) ≤ strip_beyond n kind i
  exact (le_running_max (strip_top n kind <| strip_last - ·) (strip_hull.eq_1 · n kind)
    (Nat.sub_le_sub_left h _)).1

theorem strip_beyond_le (h : min i strip_last ≤ j) :
    strip_beyond n kind j ≤ strip_beyond n kind i :=
  (le_running_max (strip_top n kind <| strip_last - ·) (strip_hull.eq_1 · n kind) (by omega)).2

/-- The rows of a lens cover a given height. -/
theorem le_rows_mul_side (h : 0 < strip_lens_step lens) (m : ℕ) :
    (m / 64 : ℝ) ≤ (((m - 1) / strip_lens_step lens : ℕ) + 1) * strip_side lens := by
  rw [strip_side, ← mul_div_assoc, mul_comm]
  --> ⊢ ↑m / 64 ≤ ↑(strip_lens_step lens) * (↑((m - 1) / strip_lens_step lens) + 1) / 64
  gcongr
  --> ⊢ ↑m ≤ ↑(strip_lens_step lens) * (↑((m - 1) / strip_lens_step lens) + 1)
  exact_mod_cast Nat.le_of_pred_lt (Nat.lt_mul_div_succ (m - 1) h)

/-- The length of a point lies in one of the squares that the checker tries for its layer. -/
theorem exists_inSquare (step : 0 < strip_lens_step lens) (hp : ‖p.im‖ ≤ n / 64) :
    ∃ i < strip_columns lens (layerOf (1 / 16) p.re),
      ∃ j < strip_rows lens n (layerOf (1 / 16) p.re) i, ∃ sign < 2,
      InSquare lens i j sign p.length := by
  have mem := mem_layerOf (h := 1 / 16) (by simp) p.re
  --> mem : ‖p.re‖ ∈ Set.Ico (↑(layerOf (1 / 16) p.re) * (1 / 16)) ((↑(layerOf (1 / 16) p.re) + 1) * (1 / 16))
  generalize layerOf _ _ = k at *
  --> k : ℕ;  mem : ‖p.re‖ ∈ Set.Ico (↑k * (1 / 16)) ((↑k + 1) * (1 / 16))
  --> ⊢ ∃ i < strip_columns lens k, ∃ j < strip_rows lens n k i, ∃ sign < 2, InSquare lens i j sign p.length
  obtain ⟨e, re, im⟩ := p.length_parts
  --> e : p.length.re ^ 2 - p.length.im ^ 2 = ‖p.re‖ ^ 2 - ‖p.im‖ ^ 2;  re : p.length.re ≤ ‖p.re‖
  --> im : |p.length.im| ≤ ‖p.im‖
  obtain ⟨j, hj, row⟩ := exists_bin (abs_nonneg _) ((im.trans hp).trans (le_rows_mul_side step _))
  --> j : ℕ;  hj : j ≤ (n - 1) / strip_lens_step lens;  row : |p.length.im| ∈ bin (strip_side lens) j
  obtain ⟨i, hi, column⟩ := exists_bin p.re_length_nonneg ((re.trans mem.2.le).trans
    (le_trans (by push_cast; linarith) (le_rows_mul_side step (4 * (k + 1) + 1))))
  --> i : ℕ;  hi : i ≤ (4 * (k + 1) + 1 - 1) / strip_lens_step lens
  --> column : p.length.re ∈ bin (strip_side lens) i
  refine ⟨i, Nat.lt_succ_of_le hi, j, ?_,
    (abs_choice p.length.im).elim (fun e => ⟨0, two_pos, column, by simpa [e] using row⟩)
      fun e => ⟨1, one_lt_two, column, by simpa [e] using row⟩⟩
  -- A length is shorter than the real part only if it is nearly real.
  --> ⊢ j < strip_rows lens n k i
  have room : (j * strip_lens_step lens) ^ 2 + (4 * k) ^ 2 ≤
      ((i + 1) * strip_lens_step lens) ^ 2 + n ^ 2 := by
    unfold strip_side at row column
    --> row : |p.length.im| ∈ bin (↑(strip_lens_step lens) / 64) j
    --> column : p.length.re ∈ bin (↑(strip_lens_step lens) / 64) i
    rify
    --> ⊢ (↑j * ↑(strip_lens_step lens)) ^ 2 + (4 * ↑k) ^ 2 ≤ ((↑i + 1) * ↑(strip_lens_step lens)) ^ 2 + ↑n ^ 2
    linarith [pow_le_pow_left₀ (by positivity) row.1 2, pow_le_pow_left₀ (norm_nonneg _) hp 2,
      pow_le_pow_left₀ p.re_length_nonneg column.2 2, pow_le_pow_left₀ (by positivity) mem.1 2,
      sq_abs p.length.im]
  rw [strip_rows, ite_eq_right (by omega), Nat.lt_succ_iff, strip_root_eq]
  --> ⊢ j ≤ min (((i + 1) * strip_lens_step lens) ^ 2 + n ^ 2 - (4 * k) ^ 2).sqrt (n - 1) / strip_lens_step lens
  rw [Nat.le_div_iff_mul_le step] at hj ⊢
  --> hj : j * strip_lens_step lens ≤ n - 1
  --> ⊢ j * strip_lens_step lens ≤ min (((i + 1) * strip_lens_step lens) ^ 2 + n ^ 2 - (4 * k) ^ 2).sqrt (n - 1)
  exact le_min (Nat.le_sqrt'.2 (by omega)) hj

namespace ChartChecks

variable (H : ChartChecks)
include H

theorem holds (n : ℕ) (hn : n < strip_charts) : strip_chart_holds n = 1 := by
  convert (H.each (n / 49) _ (n / 7 % 7) _ (n % 7) _).resolve_left _ <;> omega

/-! ### From patches to charts -/

/-- The polynomial of a patch is close to its function. -/
theorem norm_sub_le_patch (hn : n < strip_patches) (hz : ‖z‖ ≤ 1) :
    ‖charted (strip_patch_function n) (ofParts (strip_centre n) + strip_inner n * z) -
        ∑ k ∈ range (strip_samples n), ofParts (strip_coefficient n k) * z ^ k‖ ≤
      strip_patch_error n := by
  obtain ⟨inner, outer, off⟩ := H.patches.2 n hn
  --> inner : 0 < strip_inner n;  outer : strip_inner n < strip_outer n
  --> off : ∀ j < strip_samples n, 0 < |strip_node n j 1|
  refine norm_sub_interpolant_le (by unfold charted; /-> ⊢ Differentiable ℂ fun w => match strip_patch_function n, w with | 0, z => holeProfile z | e.succ, z => phaseOfSq 0 e (z ^ 2) -/ cases strip_patch_function n <;> fun_prop)
    inner outer (fun w hw => norm_charted_le (mem_sphere_iff_norm.1 hw).le)
    (Complex.isPrimitiveRoot_exp _) (fun k hk => ?_) hz
  --> k : ℕ;  hk : k < strip_samples n
  --> ⊢ ↑(strip_samples n) * ofParts (strip_coefficient n k) = ∑ j ∈ range (strip_samples n), charted (strip_patch_function n) ({ re := strip_centre n 0, im := strip_centre n 1 } + ↑(strip_inner n) * Complex.exp (2 * ↑π * Complex.I / ↑(strip_samples n)) ^ j) / (Complex.exp (2 * ↑π * Complex.I / ↑(strip_samples n)) ^ k) ^ j
  have unity (j) : Complex.exp (2 * π * .I / strip_samples n) ^ j = ofParts (strip_unity n j) := by
    simp [ofParts, strip_unity, Complex.mk_eq_add_mul_I, Complex.cos_add_sin_I,
      ← Complex.exp_nat_mul]
    --> ⊢ Complex.exp (↑j * …) = Complex.exp (2 * ↑π * ↑j / ↑(strip_samples n) * Complex.I)
    ring_nf
  -- The coefficients are the Fourier transform of the samples.
  unfold strip_coefficient
  --> ⊢ (↑(strip_samples n) * ofParts fun part => if k < strip_samples n then 1 / ↑(strip_samples n) * ∑ j ∈ range (strip_samples n), strip_quotient part (strip_sample n j 0) (strip_sample n j 1) (strip_unity n (k * j) 0) (strip_unity n (k * j) 1) else 0) = …
  simp only [hk, ite_true, ofParts_mul, ofParts_sum, strip_quotient_eq, ← pow_mul, one_div]
  --> ⊢ ↑(strip_samples n) * (↑(↑(strip_samples n))⁻¹ * ∑ x ∈ range (strip_samples n), { re := strip_sample n x 0, im := strip_sample n x 1 } / { re := strip_unity n (k * x) 0, im := strip_unity n (k * x) 1 }) = ∑ x ∈ range (strip_samples n), charted (strip_patch_function n) (… + ↑(strip_inner n) * … ^ x) / … ^ (k * x)
  rw [Complex.ofReal_inv, Complex.ofReal_natCast, mul_inv_cancel_left₀ (mod_cast hk.pos.ne')]
  --> ⊢ ∑ x ∈ range (strip_samples n), { re := strip_sample n x 0, im := strip_sample n x 1 } / { re := strip_unity n (k * x) 0, im := strip_unity n (k * x) 1 } = ∑ x ∈ range (strip_samples n), charted (strip_patch_function n) ({ re := strip_centre n 0, im := strip_centre n 1 } + ↑(strip_inner n) * Complex.exp (2 * ↑π * Complex.I / ↑(strip_samples n)) ^ x) / Complex.exp (2 * ↑π * Complex.I / ↑(strip_samples n)) ^ (k * x)
  refine sum_congr rfl fun j hj => congrArg₂ _ ?_ (unity _).symm
  --> j : ℕ;  hj : j ∈ range (strip_samples n)
  --> ⊢ { re := strip_sample n j 0, im := strip_sample n j 1 } = charted (strip_patch_function n) (… + ↑(strip_inner n) * … ^ j)
  simp only [unity, ← ofParts_mul, strip_sample, mem_range.1 hj, ite_true]
  --> ⊢ { re := strip_value (strip_patch_function n) 0 (strip_node n j 0) (strip_node n j 1), im := strip_value (strip_patch_function n) 1 (strip_node n j 0) (strip_node n j 1) } = charted (strip_patch_function n) (… + ofParts fun x => strip_inner n * strip_unity n j x)
  cases strip_patch_function n
  --> ⊢ { re := strip_value 0 0 (strip_node n j 0) (strip_node n j 1), im := strip_value 0 1 (strip_node n j 0) (strip_node n j 1) } = charted 0 …
  exacts [strip_hole_eq (z := ⟨_, _⟩) (abs_pos.1 (off j (mem_range.1 hj))), strip_phase_eq ⟨_, _⟩ _]

/-- The disc of the checker holds all the values near a point. -/
theorem norm_sub_le_near (hn : n < strip_patches) (h : ‖z - ⟨x, y⟩‖ ≤ t) :
    ‖charted f z - ofParts (strip_near f n x y t)‖ ≤ strip_near f n x y t 2 := by
  have pos := (H.patches.2 n hn).1
  --> pos : 0 < strip_inner n
  let u (w : ℂ) := (w - ofParts (strip_centre n)) / strip_inner n
  have e : u ⟨x, y⟩ = ⟨(x - strip_centre n 0) / _, (y - strip_centre n 1) / _⟩ :=
    Complex.div_ofReal ..
  --> e : u { re := x, im := y } = { re := (x - strip_centre n 0) / strip_inner n, im := (y - strip_centre n 1) / strip_inner n }
  have close : ‖u z - u ⟨x, y⟩‖ ≤ t / strip_inner n := by
    grw [← sub_div, sub_sub_sub_cancel_right, norm_div, Complex.norm_of_nonneg pos.le, h]
  have size := norm_le_strip_modulus (u ⟨x, y⟩)
  --> size : ‖u { re := x, im := y }‖ ≤ strip_modulus (u { re := x, im := y }).re (u { re := x, im := y }).im
  have value := strip_horner_eq (n := n) (strip_samples n) (u ⟨x, y⟩) 0
  --> value : (ofParts fun x_1 => strip_horner (strip_samples n) n x_1 (u { re := x, im := y }).re (u { re := x, im := y }).im (Complex.re 0) (Complex.im 0)) = 0 * u { re := x, im := y } ^ strip_samples n + ∑ j ∈ range (strip_samples n), ofParts (strip_coefficient n j) * u { re := x, im := y } ^ j
  rw [e] at close size value
  --> close : ‖u z - { re := (x - strip_centre n 0) / strip_inner n, im := (y - strip_centre n 1) / strip_inner n }‖ ≤ t / strip_inner n
  --> size : ‖{ re := (x - strip_centre n 0) / strip_inner n, im := (y - strip_centre n 1) / strip_inner n }‖ ≤ strip_modulus { re := (x - strip_centre n 0) / strip_inner n, im := (y - strip_centre n 1) / strip_inner n }.re { re := (x - strip_centre n 0) / strip_inner n, im := (y - strip_centre n 1) / strip_inner n }.im
  simp only [ofParts, strip_near, two_pos, one_lt_two, lt_irrefl, ite_true, ite_false]
  split_ifs with good
  --> good : strip_patch_function n = f ∧ strip_modulus ((x - strip_centre n 0) / strip_inner n) ((y - strip_centre n 1) / strip_inner n) + t / strip_inner n ≤ 1
  --> ⊢ (long)
  · -- Compare with the polynomial at `z`, and then at the centre.
    have le := H.norm_sub_le_patch hn
      ((norm_le_insert' ..).trans ((add_le_add size close).trans good.2))
    --> le : ‖charted (strip_patch_function n) (ofParts (strip_centre n) + ↑(strip_inner n) * u z) - ∑ k ∈ range (strip_samples n), ofParts (strip_coefficient n k) * u z ^ k‖ ≤ strip_patch_error n
    --> ⊢ (long)
    rw [good.1, mul_div_cancel₀ _ (mod_cast pos.ne'), add_sub_cancel] at le
    --> le : ‖charted f z - ∑ k ∈ range (strip_samples n), ofParts (strip_coefficient n k) * u z ^ k‖ ≤ strip_patch_error n
    --> ⊢ (long)
    refine (norm_sub_le_norm_sub_add_norm_sub ..).trans (add_le_add le ?_)
    erw [show (⟨_, _⟩ : ℂ) = _ from value, zero_mul, zero_add, ← sum_sub_distrib]
    exact norm_sum_le_of_le _ fun k _ => mul_sub (α := ℂ) .. ▸
      norm_mul_le_of_le (norm_le_strip_modulus _) (norm_pow_sub_pow_le_of_le size close k)
  --> good : ¬(strip_patch_function n = f ∧ strip_modulus ((x - strip_centre n 0) / strip_inner n) ((y - strip_centre n 1) / strip_inner n) + t / strip_inner n ≤ 1)
  --> ⊢ ‖charted f z - { re := 0, im := 0 }‖ ≤ strip_crude_near f x y t
  · exact (congrArg _ (sub_zero _)).trans_le (norm_charted_le h)

/-- The disc of one square. -/
theorem norm_sub_le_disc (h : InSquare lens i j sign z) (f : ℕ) :
    ‖charted f z - ofParts (strip_disc f lens i j sign)‖ ≤ strip_disc f lens i j sign 2 := by
  refine H.norm_sub_le_near (min_lt_of_right_lt (Nat.sub_one_lt H.patches.1.ne')) ?_
  --> ⊢ ‖z - { re := (↑i + 1 / 2) * strip_side lens, im := (-1) ^ sign * ((↑j + 1 / 2) * strip_side lens) }‖ ≤ 0.71 * strip_side lens
  rw [Complex.norm_eq_sqrt_sq_add_sq, sqrt_le_left (by unfold strip_side; /-> ⊢ 0 ≤ 0.71 * (↑(strip_lens_step lens) / 64) -/ positivity),
    Complex.sub_re, Complex.sub_im]
  --> ⊢ (z.re - ….re) ^ 2 + (z.im - { re := (↑i + 1 / 2) * strip_side lens, im := (-1) ^ sign * ((↑j + 1 / 2) * strip_side lens) }.im) ^ 2 ≤ (0.71 * strip_side lens) ^ 2
  have a := mul_nonneg (sub_nonneg.2 h.1.1) (sub_nonneg.2 h.1.2)
  --> a : 0 ≤ (z.re - ↑i * strip_side lens) * ((↑i + 1) * strip_side lens - z.re)
  have b := mul_nonneg (sub_nonneg.2 h.2.1) (sub_nonneg.2 h.2.2)
  --> b : 0 ≤ ((-1) ^ sign * z.im - ↑j * strip_side lens) * ((↑j + 1) * strip_side lens - (-1) ^ sign * z.im)
  obtain e | e := neg_one_pow_eq_or ℝ sign <;> simp only [e] at b ⊢ <;>
    linarith [sq_nonneg (strip_side lens)]

theorem extent_le_disc (h : InSquare lens i j sign z) (f kind : ℕ) :
    letI D := strip_disc f lens i j sign
    extent kind (charted f z) ≤ strip_gauge kind (D 0) (D 1) + D 2 :=
  (extent_le_add _).trans (add_le_add le_rfl (H.norm_sub_le_disc h f))

variable (hp : ‖p.im‖ ≤ strip_chart_height n) (hn : n < strip_charts) (hk : kind < 4)
include hp hn hk

/-- The bound beyond the last layer. -/
theorem norm_le_tail (ht : 1 ≤ t) (e : t * strip_edge = ‖p.re‖) :
    ‖charted (strip_chart_function n) p.length‖ ≤
      strip_top n kind strip_last / t ^ if strip_chart_function n = 0 then 2 else 4 := by
  obtain ⟨spheres, rates, top⟩ := H.tails n hn
  --> spheres : strip_sphere strip_spheres < strip_edge - strip_chart_height n
  --> rates : ∀ k < phase_size (strip_chart_function n - 1), 2 ≤ strip_series_rate 1 (phase_first (strip_chart_function n - 1) + k) * strip_edge ^ 2
  --> top : ∀ kind < 4, strip_tail (strip_chart_function n) (strip_chart_height n) ≤ strip_top n kind strip_last
  grw [← top kind hk]
  --> ⊢ … ≤ strip_tail (strip_chart_function n) (strip_chart_height n) / …
  generalize strip_chart_function n = f at rates
  --> f : ℕ
  --> rates : ∀ k < phase_size (f - 1), 2 ≤ strip_series_rate 1 (phase_first (f - 1) + k) * strip_edge ^ 2
  --> ⊢ ‖charted f p.length‖ ≤ strip_tail f (strip_chart_height n) / t ^ if f = 0 then 2 else 4
  obtain _ | f := f
  --> rates : ∀ k < phase_size (0 - 1), 2 ≤ strip_series_rate 1 (phase_first (0 - 1) + k) * strip_edge ^ 2
  --> ⊢ ‖charted 0 p.length‖ ≤ strip_tail 0 (strip_chart_height n) / t ^ if 0 = 0 then 2 else 4
  · exact norm_holeProfile_le_tail spheres ht
      (by nlinarith [p.norm_re_le, p.length.re_le_norm, norm_nonneg p.im])
      (p.length_parts.2.2.trans hp)
  --> rates : ∀ k < phase_size (f + 1 - 1), 2 ≤ strip_series_rate 1 (phase_first (f + 1 - 1) + k) * strip_edge ^ 2
  --> ⊢ ‖charted (f + 1) p.length‖ ≤ strip_tail (f + 1) (strip_chart_height n) / t ^ if f + 1 = 0 then 2 else 4
  grw [charted_succ, complexPhase,
    norm_le_strip_phase_bound 1 f (isSquareOf_dot p) le_rfl ((abs_norm _).trans_le hp), ← e]
  --> ⊢ strip_phase_bound 1 f (t * strip_edge) (strip_chart_height n) ≤ …
  refine (sum_le_sum fun k hk => ?_).trans (sum_div ..).ge
  -- Beyond the edge, each Gaussian envelope falls faster than the fourth power.
  --> k : ℕ;  hk : k ∈ range (phase_size f)
  --> ⊢ strip_series_peak 1 (phase_first f + k) (strip_chart_height n) * rexp (-strip_series_rate 1 (phase_first f + k) * (t * strip_edge) ^ 2) ≤ strip_series_peak 1 (phase_first (f + 1 - 1) + k) (strip_chart_height n) * rexp (-strip_series_rate 1 (phase_first (f + 1 - 1) + k) * strip_edge ^ 2) / t ^ if f + 1 = 0 then 2 else 4
  have two := rates k (mem_range.1 hk)
  --> two : 2 ≤ strip_series_rate 1 (phase_first (f + 1 - 1) + k) * strip_edge ^ 2
  have grow : t ^ 4 ≤ exp (t ^ 2 - 1) ^ 2 := (pow_mul t 2 2).trans_le
    (pow_le_pow_left₀ (sq_nonneg t) (by linarith [add_one_le_exp (t ^ 2 - 1)]) 2)
  rw [mul_div_assoc]
  --> ⊢ … ≤ … * (… / t ^ if f + 1 = 0 then 2 else 4)
  refine mul_le_mul_of_nonneg_left ?_ (strip_series_peak_nonneg ..)
  --> ⊢ … ≤ … / t ^ if f + 1 = 0 then 2 else 4
  grw [ite_eq_right f.succ_ne_zero, grow, sq (exp _), ← exp_add, ← exp_sub, exp_le_exp]
  --> ⊢ … * (t * strip_edge) ^ 2 ≤ … * strip_edge ^ 2 - (t ^ 2 - 1 + (t ^ 2 - 1))
  rw [Nat.add_sub_cancel] at two ⊢
  --> two : 2 ≤ strip_series_rate 1 (phase_first f + k) * strip_edge ^ 2
  --> ⊢ … ≤ -strip_series_rate 1 (phase_first f + k) * strip_edge ^ 2 - (t ^ 2 - 1 + (t ^ 2 - 1))
  nlinarith [one_le_pow₀ (n := 2) ht]

/-- **The bounds of a chart.** -/
theorem extent_le :
    extent kind (charted (strip_chart_function n) p.length) ≤
      strip_top n kind (min (layerOf (1 / 16) p.re) strip_last) := by
  have pos : (0 : ℝ) < 1 / 16 := by simp
  obtain h | h := le_or_gt (layerOf (1 / 16) p.re) strip_last
  --> h : layerOf (1 / 16) p.re ≤ strip_last
  · obtain ⟨hl, all⟩ := not_imp_comm.1 (ite_eq_right ·) ((H.holds n hn).trans_ne one_ne_zero)
    --> hl : strip_chart_lens n < strip_lenses
    obtain ⟨i, hi, j, hj, sign, hs, mem⟩ := exists_inSquare (H.lenses _ hl) hp
    --> i : ℕ;  hi : i < strip_columns (strip_chart_lens n) (layerOf (1 / 16) p.re);  j : ℕ
    --> hj : j < strip_rows (strip_chart_lens n) (strip_chart_rows n) (layerOf (1 / 16) p.re) i;  sign : ℕ
    --> hs : sign < 2;  mem : InSquare (strip_chart_lens n) i j sign p.length
    grw [min_eq_left h, H.extent_le_disc mem, ← all _ (Nat.lt_succ_of_le h) i hi j hj sign hs _ hk]
    by_cases e : strip_chart_lens n = 0 <;> simp [e, strip_kept]
  --> h : strip_last < layerOf (1 / 16) p.re
  have edge : 0 < strip_edge := by unfold strip_edge; /-> ⊢ 0 < (↑strip_last + 1) * (1 / 16) -/ positivity
  have ht := (one_le_div edge).2 (not_lt.1 ((layerOf_le pos).not.1 h.not_ge))
  --> ht : 1 ≤ ‖p.re‖ / strip_edge
  have le := H.norm_le_tail hp hn hk ht (div_mul_cancel₀ _ edge.ne')
  --> le : ‖charted (strip_chart_function n) p.length‖ ≤ strip_top n kind strip_last / (‖p.re‖ / strip_edge) ^ if strip_chart_function n = 0 then 2 else 4
  grw [le_div_iff₀ (by positivity), ← ht, one_pow, mul_one] at le
  --> le : ‖charted (strip_chart_function n) p.length‖ ≤ strip_top n kind strip_last
  grw [min_eq_right h.le, extent_le_norm, le]

/-- The bound from layer `i` on. -/
theorem extent_le_beyond (hi : i * (1 / 16) ≤ ‖p.re‖) :
    extent kind (charted (strip_chart_function n) p.length) ≤ strip_beyond n kind i :=
  (H.extent_le hp hn hk).trans (strip_top_le_beyond ((le_layerOf (by simp)).2 hi))

omit hp hk in
/-- **A phase in a strip.** -/
theorem phase_le (e : strip_chart_function n = f + 1) (h : IsSquareOf z x y)
    (hy : |y| ≤ strip_chart_height n) :
    |(phaseOfSq 0 f z).re| ≤ max (strip_beyond n 0 0) (strip_beyond n 1 0) ∧
    |(phaseOfSq 0 f z).im| ≤ strip_beyond n 2 0 ∧ ‖phaseOfSq 0 f z‖ ≤ strip_beyond n 3 0 := by
  obtain ⟨s, rfl⟩ := IsAlgClosed.exists_pow_nat_eq z two_pos
  --> s : ℂ;  h : IsSquareOf (s ^ 2) x y
  --> ⊢ |(phaseOfSq 0 f (s ^ 2)).re| ≤ … ∧ |(phaseOfSq 0 f (s ^ 2)).im| ≤ strip_beyond n 2 0 ∧ ‖phaseOfSq 0 f (s ^ 2)‖ ≤ strip_beyond n 3 0
  have im : ‖(s • ofSpace Dir.up).im‖ ≤ |y| := by
    rw [ComplexPoint.im_smul_ofSpace, Dir.norm_smul, ← sq_le_sq]
    --> ⊢ s.im ^ 2 ≤ y ^ 2
    linarith [h.1, h.2, (isSquareOf_sq s).1, norm_pow s 2, Complex.sq_norm_sub_sq_re s]
  have le (kind hk) := H.extent_le_beyond (kind := kind) (i := 0) (im.trans hy) hn hk (by simp)
  --> le : ∀ kind < 4, extent kind (charted (strip_chart_function n) (s • ofSpace ↑Dir.up).length) ≤ strip_beyond n kind 0
  rw [e, charted_succ, complexPhase,
    show ComplexPoint.dot _ _ = s ^ 2 by
      simp [ComplexPoint.dot, ofSpace, Dir.up, Fin.sum_univ_three, sq]] at le
  --> le : ∀ kind < 4, extent kind (phaseOfSq 0 f (s ^ 2)) ≤ strip_beyond n kind 0
  exact ⟨max_le_max (le 0 (by simp)) (le 1 (by simp)), le 2 (by simp), le 3 (by simp)⟩

end ChartChecks

end Jellium.Sharp

end

end Jellium.Upper.Sharp.Strip.Charts

section Jellium.Upper.Sharp.Strip.Lobes

/-!
# A cloud with two lobes, on a band of directions

The hole of a complex end is largest along the imaginary part `p` of that end. We bound it by a
radial function, plus another times `⟪p, n⟫ ^ 2` in the direction `n`. On a band about any axis, the
mean of that square is linear in the squared component of `p` along the axis.

A *band* is the part of the sphere between two latitudes. We take the axis towards another end,
whose field is then nearly constant on each band of a thin spherical layer.

## Main statements

* `integral_lobes`: the integral over a band.
* `integralLe_mul_lobes`: the integral over space, with a radial factor.
-/

open MeasureTheory Real Set Jellium.Math
open scoped Shortcuts RealInnerProductSpace

noncomputable section

namespace Jellium.Sharp

variable (ω : Dir) (p : Space) (α : ℝ) {a b h : ℝ}

/-- The two lobes, for directions whose cosine with the axis lies between `a` and `b`. -/
def lobes (a b : ℝ) (n : Space) : ℝ := if ⟪ω.1, n⟫ ∈ Icc a b then α + ⟪p, n⟫ ^ 2 else 0

@[fun_prop] theorem measurable_lobes : Measurable (lobes ω p α a b) :=
  .ite (measurableSet_Icc.preimage (by fun_prop)) (by fun_prop) measurable_const

theorem norm_lobes_le {n : Space} (h : ‖n‖ ≤ 1) : ‖lobes ω p α a b n‖ ≤ ‖α‖ + ‖p‖ ^ 2 := by
  unfold lobes
  --> ⊢ ‖if ⟪↑ω, n⟫ ∈ Icc a b then α + ⟪p, n⟫ ^ 2 else 0‖ ≤ ‖α‖ + ‖p‖ ^ 2
  split
  --> h✝ : ⟪↑ω, n⟫ ∈ Icc a b  ⊢ ‖α + ⟪p, n⟫ ^ 2‖ ≤ ‖α‖ + ‖p‖ ^ 2
  · grw [norm_add_le, norm_pow, norm_inner_le_norm, h, mul_one]
  --> h✝ : ⟪↑ω, n⟫ ∉ Icc a b  ⊢ ‖0‖ ≤ ‖α‖ + ‖p‖ ^ 2
  · rw [norm_zero]; /-> ⊢ 0 ≤ ‖α‖ + ‖p‖ ^ 2 -/ positivity

/-- **The mean of the lobes over the sphere**, counting only one band. -/
theorem integral_lobes (ha : -1 ≤ a) (le : a ≤ b) (hb : b ≤ 1) :
    ∫ n, lobes ω p α a b n ∂𝕊 = α * ((b - a) / 2) + ⟪ω.1, p⟫ ^ 2 * ((b ^ 3 - a ^ 3) / 6) +
      (‖p‖ ^ 2 - ⟪ω.1, p⟫ ^ 2) * (((b - a) / 2 - (b ^ 3 - a ^ 3) / 6) / 2) := by
  -- Turn the axis upwards, and `p` to the azimuth 0.
  obtain ⟨x, hx⟩ : ∃ x : ℝ, x ^ 2 = ‖p‖ ^ 2 - ⟪ω.1, p⟫ ^ 2 :=
    ⟨_, sq_sqrt (by grw [← ω.abs_inner_le p]; /-> ⊢ 0 ≤ |⟪p, ↑ω⟫| ^ 2 - ⟪↑ω, p⟫ ^ 2 -/ simp [real_inner_comm])⟩
  generalize hz : ⟪ω.1, p⟫ = z at *
  --> z : ℝ;  hz : ⟪↑ω, p⟫ = z;  hx : x ^ 2 = ‖p‖ ^ 2 - z ^ 2
  --> ⊢ ∫ (n : Dir), lobes ω p α a b ↑n ∂𝕊 = α * ((b - a) / 2) + z ^ 2 * ((b ^ 3 - a ^ 3) / 6) + (‖p‖ ^ 2 - z ^ 2) * …
  obtain ⟨U, e, e'⟩ := exists_isometry_pair (y := !₂[x, 0, z]) (y' := p)
    (Dir.up.norm.trans ω.norm.symm) (by rw [EuclideanSpace.norm_eq]; /-> ⊢ √(∑ i, ‖!₂[x, 0, z].ofLp i‖ ^ 2) = ‖p‖ -/ simp [Fin.sum_univ_three, hx])
    (by rw [hz]; /-> ⊢ ⟪↑Dir.up, !₂[x, 0, z]⟫ = z -/ simp [Dir.up, PiLp.inner_apply])
  -- Average over the azimuth, which leaves a quadratic in the cosine.
  --> U : Space ≃ₗᵢ[ℝ] Space;  e : U ↑Dir.up = ↑ω;  e' : U !₂[x, 0, z] = p
  have ring (c) : (∫ φ in -π..π, lobes ω p α a b (U (direction c φ))) / (2 * π) =
      (Icc a b).indicator (fun c => α + x ^ 2 / 2 + (z ^ 2 - x ^ 2 / 2) * c ^ 2) c := by
    simp only [lobes, ← e, ← e', U.inner_map_map, inner_up_direction, indicator]
    --> ⊢ (∫ (φ : ℝ) in -π..π, if c ∈ Icc a b then α + ⟪!₂[x, 0, z], direction c φ⟫ ^ 2 else 0) / (2 * π) = if c ∈ Icc a b then … else 0
    split_ifs with h
    --> h : c ∈ Icc a b  ⊢ (∫ (φ : ℝ) in -π..π, …) / (2 * π) = …
    · have : 0 ≤ 1 - c ^ 2 := by nlinarith [h.1, h.2]
      simp (disch := first | exact this | (apply Continuous.intervalIntegrable; fun_prop))
        [direction, PiLp.inner_apply, Fin.sum_univ_three, add_sq, mul_pow]
      --> ⊢ ((π + π) * α + ((1 - c ^ 2) * π * x ^ 2 + c ^ 2 * ((π + π) * z ^ 2))) / (2 * π) = …
      field
    --> h : c ∉ Icc a b  ⊢ (∫ (φ : ℝ) in -π..π, 0) / (2 * π) = 0
    · simp
  have mean := integral_dir_eq (f := fun n => lobes ω p α a b (U n)) (by fun_prop) fun n =>
    (Complex.norm_real _).trans_le (norm_lobes_le ω p α (by simp))
  --> mean : ∫ (n : Dir), ↑(lobes ω p α a b (U ↑n)) ∂𝕊 = ∫ (c : ℝ), (∫ (φ : ℝ) in -π..π, ↑(lobes ω p α a b (U (direction c φ)))) / (2 * ↑π) ∂heightMeasure
  simp only [intervalIntegral.integral_ofReal, ← Complex.ofReal_ofNat, ← Complex.ofReal_mul,
    ← Complex.ofReal_div, ring, integral_complex_ofReal, Complex.ofReal_inj] at mean
  --> mean : ∫ (x : Dir), lobes ω p α a b (U ↑x) ∂𝕊 = ∫ (x_1 : ℝ), (Icc a b).indicator (fun c => α + x ^ 2 / 2 + (z ^ 2 - x ^ 2 / 2) * c ^ 2) x_1 ∂heightMeasure
  rw [← integral_dir_comp U, mean, heightMeasure, integral_smul_measure,
    setIntegral_indicator measurableSet_Icc, inter_eq_right.2 (Icc_subset_Icc ha hb),
    integral_Icc_eq_integral_Ioc, ← intervalIntegral.integral_of_le le, ← hx]
  --> ⊢ 2⁻¹.toReal • ∫ (x_1 : ℝ) in a..b, α + x ^ 2 / 2 + (z ^ 2 - x ^ 2 / 2) * x_1 ^ 2 = … + x ^ 2 * …
  simp
  --> ⊢ 2⁻¹ * ((b - a) * α + (b - a) * x ^ 2 / 2 + (z ^ 2 - x ^ 2 / 2) * ((b ^ 3 - a ^ 3) / (2 + 1))) = …
  ring

/-- A radial majorant times the lobes. -/
theorem integralLe_mul_lobes (T : Taper) (hh : 0 < h) (hα : 0 ≤ α) :
    IntegralLe (fun z => T.eval h z * lobes ω p α a b (‖z‖⁻¹ • z))
      (T.mass h 0 * ∫ n, lobes ω p α a b n ∂𝕊) := by
  have hT := (T.integralLe hh).integrable T.measurable_eval fun _ => T.eval_nonneg
  --> hT : Integrable (T.eval h) volume
  have hi := hT.mul_bdd (g := fun z => lobes ω p α a b (‖z‖⁻¹ • z))
    (Measurable.aestronglyMeasurable (by fun_prop))
    (.of_forall fun z => norm_lobes_le ω p α (by simpa [norm_smul] using inv_mul_le_one))
  --> hi : Integrable (fun x => T.eval h x * lobes ω p α a b (‖x‖⁻¹ • x)) volume
  refine (IntegralLe.of_eq hi ?_).mono
    (mul_le_mul_of_nonneg_right ((T.integralLe hh).integral_le fun _ => T.eval_nonneg)
      (integral_nonneg fun _ => ite_nonneg (by positivity) le_rfl))
  --> ⊢ ∫ (t : Space), T.eval h t * lobes ω p α a b (‖t‖⁻¹ • t) = (∫ (t : Space), T.eval h t) * ∫ (n : Dir), lobes ω p α a b ↑n ∂𝕊
  rw [(integral_polar hi).2, (integral_polar hT).2, smul_mul_assoc, ← integral_mul_const]
  --> ⊢ (4 * π) • ∫ (r : ℝ) in Ioi 0, r ^ 2 • ∫ (n : Dir), T.eval h (r • ↑n) * lobes ω p α a b (‖r • ↑n‖⁻¹ • r • ↑n) ∂𝕊 = (4 * π) • ∫ (a_1 : ℝ) in Ioi 0, (a_1 ^ 2 • ∫ (n : Dir), T.eval h (a_1 • ↑n) ∂𝕊) * ∫ (n : Dir), lobes ω p α a b ↑n ∂𝕊
  refine congrArg _ (setIntegral_congr_fun measurableSet_Ioi fun r (hr : 0 < r) => ?_)
  --> r : ℝ;  hr : 0 < r
  --> ⊢ … = (r ^ 2 • ∫ (n : Dir), T.eval h (r • ↑n) ∂𝕊) * ∫ (n : Dir), lobes ω p α a b ↑n ∂𝕊
  obtain ⟨c, e⟩ : ∃ c, ∀ n : Dir, T.eval h (r • n.1) = c :=
    ⟨_, fun n => T.eval_congr ((n.norm_smul r).trans (ω.norm_smul r).symm)⟩
  simp [e, Dir.norm_smul, abs_of_pos hr, hr.ne', integral_const_mul, mul_assoc]

/-- An axis along `r`. If that vanishes, we choose one across `p`. -/
theorem exists_axis {p r : Space} (ha : 0 ≤ a) (h : ⟪p, r⟫ ^ 2 ≤ a * ‖r‖ ^ 2) :
    ∃ ω : Dir, ‖r‖ • ω.1 = r ∧ ⟪ω.1, p⟫ ^ 2 ≤ a := by
  obtain rfl | hr := eq_or_ne r 0
  --> h : ⟪p, 0⟫ ^ 2 ≤ a * ‖0‖ ^ 2  ⊢ ∃ ω, ‖0‖ • ↑ω = 0 ∧ ⟪↑ω, p⟫ ^ 2 ≤ a
  · obtain ⟨U, e, -⟩ :=
      exists_isometry_pair (x := .single 0 ‖p‖) (x' := p) (y := 0) (by simp) rfl (by simp)
    --> U : Space ≃ₗᵢ[ℝ] Space;  e : U (EuclideanSpace.single 0 ‖p‖) = p
    exact ⟨⟨U Dir.up, by simp⟩, by simp, by
      --> ⊢ ⟪↑⟨U ↑Dir.up, ⋯⟩, p⟫ ^ 2 ≤ a
      rw [← e, U.inner_map_map]; /-> ⊢ ⟪↑Dir.up, EuclideanSpace.single 0 ‖p‖⟫ ^ 2 ≤ a -/ simpa [Dir.up, EuclideanSpace.inner_single_right]⟩
  --> hr : r ≠ 0
  obtain ⟨ω, e⟩ := exists_dir r
  --> ω : Dir;  e : ‖r‖ • ↑ω = r
  refine ⟨ω, e, le_of_mul_le_mul_right (le_trans ?_ h) (by positivity)⟩
  --> ⊢ ⟪↑ω, p⟫ ^ 2 * ‖r‖ ^ 2 ≤ ⟪p, r⟫ ^ 2
  rw [← mul_pow, mul_comm, ← real_inner_smul_left, e, real_inner_comm]

end Jellium.Sharp

end

end Jellium.Upper.Sharp.Strip.Lobes

section Jellium.Upper.Growth.Generating

/-!
# Two sources in the sea

Let each dipole put a source into its own sea. The determinant is affine in the strength of either
source, and its mixed term is the two-body density matrix.

There is one sea for each spin. A dipole kicks that of its own spin with the pair function `f 0`,
and the other with `f 1`.
-/

open MeasureTheory Finset Real Jellium.Kick Jellium.Dipoles Jellium.Math
open scoped Shortcuts

namespace Jellium.Growth

variable (f : ℕ → ComplexPoint → ℂ) {A B : ComplexEnds} {σ σ' m n q N : ℝ}

/-- A dipole has a source only in its own sea, which it kicks with `f 0`. -/
def ownSource (s : ℕ) (c : ℂ) : ℂ := if s = 0 then c else 0

/-- The determinant of the sea that `A` kicks with `f s`, and `B` with `f t`. -/
noncomputable def jointDet (s t : ℕ) (A B : ComplexEnds) (c c' : ℂ) : ℂ :=
  sourceDet (fun z => complexKick (f s) A z * complexKick (f t) B z)
    (ownSource s c • sourceOp A + ownSource t c' • sourceOp B)

/-- The product of the two dipoles' separate determinants, which is the limit of `jointDet` for
distant dipoles. -/
noncomputable def apartDet (s t : ℕ) (A B : ComplexEnds) (c c' : ℂ) : ℂ :=
  sourceDet (complexKick (f s) A) (ownSource s c • sourceOp A) *
    sourceDet (complexKick (f t) B) (ownSource t c' • sourceOp B)

theorem doubleMoment_ofDipole (u : Space → ℂ) (A B : Dipole) :
    doubleMoment u (ofDipole A) (ofDipole B) = seaMoment 1 u ![A.1, B.1] ![A.2, B.2] := by
  simp only [doubleMoment, complexMoment, sourceDet, sourceOp_ofDipole, seaDet, seaMoment,
    frameMoment, minorDet, Matrix.cons_val_zero, Matrix.cons_val_succ, add_assoc]

/-- The determinant with two sources generates the density matrices. -/
theorem sourceDet_two {u : Space → ℂ} (hu : Integrable (u · - 1)) (c c' : ℂ) (A B : ComplexEnds) :
    sourceDet u (c • sourceOp A + c' • sourceOp B) =
      seaDet 1 u + c * complexMoment u A +
        c' * complexMoment u B + c * c' * doubleMoment u A B := by
  have h (A : ComplexEnds) : IsTraceClass (sourceOp A) := isTraceClass_ketBra _ _
  rw [sourceDet_add_smul_sourceOp hu ((h A).smul c), add_comm _ (sourceOp B),
    sourceDet_add_smul_sourceOp hu (h B), sourceDet_smul_sourceOp hu, add_comm (sourceOp B),
    doubleMoment, complexMoment, complexMoment]
  ring

variable {f} {J : ℕ → Space → ℝ} {τ : ℕ} {c c' g : ℂ} (hf : ∀ s < 3, Continues (f s) (J s))

/-! ### The bounds -/

theorem norm_ownSource_mul_le (s : ℕ) (h : ‖c‖ * m ≤ 1) :
    ‖ownSource s c‖ * m ≤ if s = 0 then 1 else 0 := by
  unfold ownSource; /-> ⊢ ‖if s = 0 then c else 0‖ * m ≤ if s = 0 then 1 else 0 -/ split_ifs <;> simp [h]

end Jellium.Growth

end Jellium.Upper.Growth.Generating

section Jellium.Upper.Sharp.Strip.Dressing

/-!
# A hole that is dressed by its own end

Near an isolated end, the kick of the other three is nearly a constant phase. So the orbital that
solves the problem of that end alone nearly solves the whole one. We measure its error with the
weight `|u|`, which also dominates `T[u]`. The three other ends then contribute separately, up to a
factor that is close to 1 unless two of them magnify the same points.

## Main definitions

* `Dresses` says that an orbital solves the problem of a single end.
* `Sees` bounds the disturbance by another end, and `Clash` the extra factor for two.
* `Solves` bounds the residual in the whole problem.

## Main statements

* `Dresses.solves` leads from the first to the last.
* `norm_complexMoment_le_line` and `norm_doubleMoment_le_lines` then bound the density matrices.
-/

open MeasureTheory Real Jellium.Math Jellium.Kick Jellium.Growth
open Complex (I)
open scoped Shortcuts ComplexInnerProductSpace

noncomputable section

namespace Jellium.Sharp

/-! ### Complex changes of phase -/

/-- The size of the imaginary part of a change of phase. -/
def swelling (z : ℂ) : ℝ := 2 * sinh (|z.im| / 2)

/-- The size of a complex change of phase. -/
def sway (z : ℂ) : ℝ := ‖(⟨z.re, swelling z⟩ : ℂ)‖

variable (z : ℂ) {a b : ℂ} {u φ χ ψ : Space → ℂ} {f h : ComplexPoint → ℂ} {y : ComplexPoint}
  {ε σ σ' σ'' μ δ Λ n x x' x'' : ℝ}

theorem swelling_nonneg : 0 ≤ swelling z := by unfold swelling; /-> ⊢ 0 ≤ 2 * sinh (|z.im| / 2) -/ positivity

theorem sway_sq : sway z ^ 2 = z.re ^ 2 + swelling z ^ 2 := by
  rw [sway, Complex.sq_norm, Complex.normSq_mk, sq, sq]

theorem swelling_neg : swelling (-z) = swelling z := by simp [swelling]

theorem sway_neg : sway (-z) = sway z := by simp [sway, swelling_neg, Complex.norm_def]

/-- Both sizes are subadditive, up to a factor. -/
theorem sway_add_le (h : swelling a * swelling b / 8 ≤ x) :
    0 ≤ x ∧ swelling (a + b) ≤ (1 + x) * (swelling a + swelling b) ∧
    sway (a + b) ≤ (1 + x) * (sway a + sway b) := by
  have pos := swelling_nonneg
  --> pos : ∀ (z : ℂ), 0 ≤ swelling z
  have x₀ : 0 ≤ x := le_trans (by positivity [pos a, pos b]) h
  have le : swelling (a + b) ≤ (1 + x) * (swelling a + swelling b) := by
    have le (t) : cosh t ≤ 1 + sinh t ^ 2 / 2 := by linarith [cosh_sq t, sq_nonneg (cosh t - 1)]
    unfold swelling at h ⊢
    --> h : 2 * sinh (|a.im| / 2) * (2 * sinh (|b.im| / 2)) / 8 ≤ x
    --> ⊢ 2 * sinh (|(a + b).im| / 2) ≤ (1 + x) * (2 * sinh (|a.im| / 2) + 2 * sinh (|b.im| / 2))
    grw [← h, sinh_le_sinh.2 (show |(a + b).im| / 2 ≤ |a.im| / 2 + |b.im| / 2 by
      grw [Complex.add_im, abs_add_le, add_div]), sinh_add, le, le]
    --> ⊢ 2 * (sinh (|a.im| / 2) * (1 + sinh (|b.im| / 2) ^ 2 / 2) + (1 + sinh (|a.im| / 2) ^ 2 / 2) * sinh (|b.im| / 2)) ≤ (1 + 2 * sinh (|a.im| / 2) * (2 * sinh (|b.im| / 2)) / 8) * …
    exact le_of_eq (by ring)
  refine ⟨x₀, le, ?_⟩
  --> ⊢ sway (a + b) ≤ (1 + x) * (sway a + sway b)
  grw [sway.eq_1 a, sway.eq_1 b, ← norm_add_le]
  --> ⊢ sway (a + b) ≤ (1 + x) * ‖{ re := a.re, im := swelling a } + { re := b.re, im := swelling b }‖
  refine le_of_sq_le_sq ?_ (by positivity)
  --> ⊢ sway (a + b) ^ 2 ≤ ((1 + x) * ‖{ re := a.re, im := swelling a } + { re := b.re, im := swelling b }‖) ^ 2
  grw [sway_sq, pow_le_pow_left₀ (pos _) le, mul_pow _ ‖_‖, Complex.sq_norm]
  --> ⊢ (a + b).re ^ 2 + ((1 + x) * (swelling a + swelling b)) ^ 2 ≤ (1 + x) ^ 2 * Complex.normSq ({ re := a.re, im := swelling a } + { re := b.re, im := swelling b })
  simp only [Complex.normSq_apply, Complex.add_re, Complex.add_im]
  --> ⊢ (a.re + b.re) ^ 2 + … ≤ (1 + x) ^ 2 * ((a.re + b.re) * (a.re + b.re) + (swelling a + swelling b) * (swelling a + swelling b))
  linear_combination (2 + x) * (a.re + b.re) ^ 2 * x₀

/-- The effect of a change of phase, relative to the root of its modulus. -/
theorem norm_exp_sub_one_le_sway : ‖(z * I).exp - 1‖ ≤ √‖(z * I).exp‖ * sway z := by
  have e : ‖(z * I).exp - 1‖ ^ 2 = ‖(z * I).exp‖ * (2 * (cosh z.im - cos z.re)) := by
    rw [Complex.sq_norm, Complex.normSq_sub, ← Complex.sq_norm, cosh_eq]
    --> ⊢ ‖Complex.exp (z * I)‖ ^ 2 + Complex.normSq 1 - 2 * (Complex.exp (z * I) * (starRingEnd ℂ) 1).re = ‖Complex.exp (z * I)‖ * (2 * ((rexp z.im + rexp (-z.im)) / 2 - cos z.re))
    simp [Complex.norm_exp, Complex.exp_re, exp_neg, field, add_comm]
  refine le_of_sq_le_sq ?_ (by unfold sway; /-> ⊢ 0 ≤ √‖Complex.exp (z * I)‖ * ‖{ re := z.re, im := swelling z }‖ -/ positivity)
  --> ⊢ ‖Complex.exp (z * I) - 1‖ ^ 2 ≤ (√‖Complex.exp (z * I)‖ * sway z) ^ 2
  grw [e, mul_pow, sq_sqrt (norm_nonneg _), ← one_sub_sq_div_two_le_cos, ← cosh_abs,
    ← mul_div_cancel₀ |z.im| two_ne_zero, cosh_two_mul, cosh_sq, sway_sq, swelling]
  --> ⊢ ‖Complex.exp (z * I)‖ * (2 * (sinh (|z.im| / 2) ^ 2 + 1 + sinh (|z.im| / 2) ^ 2 - (1 - z.re ^ 2 / 2))) ≤ ‖Complex.exp (z * I)‖ * (z.re ^ 2 + (2 * sinh (|z.im| / 2)) ^ 2)
  exact le_of_eq (by ring)

/-- If the sway of `z` is small, the modulus of `exp (i z)` can't be very small. -/
theorem one_le_mul_sway : 1 ≤ √‖(z * I).exp‖ * (2⁻¹ * sway z + √(1 + (2⁻¹ * sway z) ^ 2)) := by
  have le : sinh (|z.im| / 2) ≤ 2⁻¹ * sway z := by
    grw [sway, ← Complex.im_le_norm]; /-> ⊢ sinh (|z.im| / 2) ≤ 2⁻¹ * { re := z.re, im := swelling z }.im -/ simp [swelling]
  grw [← le, ← exp_arsinh, arsinh_sinh, Complex.norm_exp, ← exp_half, ← exp_add, ← le_abs_self]
  --> ⊢ 1 ≤ rexp ((z * I).re / 2 + z.im / 2)
  simp [neg_div]

/-! ### The weight -/

/-- The operator `P (|u| - 1) P`. -/
abbrev overweight (u : Space → ℂ) : Orbital →L[ℂ] Orbital := compress fun t => (‖u t‖ - 1 : ℝ)

theorem integrable_norm_sub_one (hu : Integrable (u · - 1)) : Integrable (‖u ·‖ - 1) :=
  hu.mono (by simpa using (hu.1.add_const 1).norm.fun_sub (aestronglyMeasurable_const (b := 1)))
    (.of_forall fun t => by simpa using abs_norm_sub_norm_le (u t) 1)

/-- The modulus of a kick dominates it. -/
theorem traceDominates_overweight (hu : Integrable (u · - 1)) (h : ν * ∫ t, ‖u t‖ - 1 ≤ Λ) :
    TraceDominates (overweight u) (1 + compress (u · - 1)) Λ := by
  have hi := integrable_norm_sub_one hu
  --> hi : Integrable (fun x => ‖u x‖ - 1) volume
  refine ⟨HasDet.one.add (traceLe_compress hu).1,
    dominate_compress hu hi hi fun t => ⟨√‖u t‖, √‖u t‖, by simp⟩, ?_,
    (traceLe_compress hi.ofReal).1, by rwa [re_trace_compress hi, mul_comm]⟩
  --> ⊢ Dominate (overweight u) (overweight u) (1 + overweight u)
  simpa [overweight] using dominate_compress (u := (‖u ·‖))
    (by simpa using hi.ofReal (𝕜 := ℂ)) hi hi fun t => ⟨√‖u t‖, √‖u t‖, by simp⟩

/-- The form of `1 + P G P`, as an integral. -/
theorem re_inner_one_add_compress {G : Space → ℝ} (hG : Integrable G) (v : Orbital) :
    Integrable (fun t => (1 + G t) * ‖⟪fermiVec 1 t, v⟫‖ ^ 2) ∧
    ⟪v, (1 + compress (G ·)) v⟫.re =
      ‖v - fermiProj 1 v‖ ^ 2 + ∫ t, (1 + G t) * ‖⟪fermiVec 1 t, v⟫‖ ^ 2 := by
  obtain ⟨hi, e⟩ := inner_add_inner_compress (g := (G ·)) hG.ofReal v v
  --> hi : Integrable (fun t => (1 + ↑(G t)) * (⟪fermiVec 1 t, v⟫ * ⟪v, fermiVec 1 t⟫)) volume
  --> e : ⟪v, v⟫ + ⟪v, (compress fun x => ↑(G x)) v⟫ = ⟪v - (fermiProj 1) v, v - (fermiProj 1) v⟫ + ∫ (t : Space), (fun t => (1 + ↑(G t)) * (⟪fermiVec 1 t, v⟫ * ⟪v, fermiVec 1 t⟫)) t
  simp only [inner_mul_inner_swap, ← Complex.ofReal_one, ← Complex.ofReal_add, ← Complex.ofReal_mul,
    integral_complex_ofReal] at hi e
  --> hi : Integrable (fun t => ↑((1 + G t) * ‖⟪fermiVec 1 t, v⟫‖ ^ 2)) volume
  --> e : … = … + ↑(∫ (x : Space), (1 + G x) * ‖⟪fermiVec 1 x, v⟫‖ ^ 2)
  rw [add_apply, inner_add_right, one_apply_eq_self, e, ← inner_self_eq_norm_sq (𝕜 := ℂ)]
  --> ⊢ … ∧ (⟪v - (fermiProj 1) v, v - (fermiProj 1) v⟫ + ↑(∫ (x : Space), (1 + G x) * ‖⟪fermiVec 1 x, v⟫‖ ^ 2)).re = RCLike.re ⟪v - (fermiProj 1) v, v - (fermiProj 1) v⟫ + …
  exact ⟨hi.re, rfl⟩

/-- A lower bound on `1 + G` is one on the form of `1 + P G P`. -/
theorem le_re_inner_compress {G : Space → ℝ} (hG : Integrable G) (hμ : 0 ≤ μ)
    (h : ∀ t, exp (-μ) ≤ 1 + G t) (v : Orbital) :
    exp (-μ) * ‖v‖ ^ 2 ≤ ⟪v, (1 + compress (G ·)) v⟫.re := by
  obtain ⟨hi, e⟩ := re_inner_one_add_compress hG v
  --> hi : Integrable (fun t => (1 + G t) * ‖⟪fermiVec 1 t, v⟫‖ ^ 2) volume
  --> e : ⟪v, (1 + compress fun x => ↑(G x)) v⟫.re = ‖v - (fermiProj 1) v‖ ^ 2 + ∫ (t : Space), (1 + G t) * ‖⟪fermiVec 1 t, v⟫‖ ^ 2
  have e₀ := (re_inner_one_add_compress (integrable_zero ..) v).2
  --> e₀ : ⟪v, (1 + compress fun x => ↑(0 x)) v⟫.re = ‖v - (fermiProj 1) v‖ ^ 2 + ∫ (t : Space), (1 + 0 t) * ‖⟪fermiVec 1 t, v⟫‖ ^ 2
  rw [re_inner_one_add, (re_inner_compress (integrable_zero ..) v).2] at e₀
  --> e₀ : ‖v‖ ^ 2 + ∫ (t : Space), 0 t * ‖⟪fermiVec 1 t, v⟫‖ ^ 2 = …
  simp only [Pi.zero_apply, zero_mul, integral_zero, add_zero, one_mul] at e₀
  --> e₀ : ‖v‖ ^ 2 = ‖v - (fermiProj 1) v‖ ^ 2 + ∫ (t : Space), ‖⟪fermiVec 1 t, v⟫‖ ^ 2
  rw [e, e₀, mul_add, ← integral_const_mul]
  --> ⊢ rexp (-μ) * ‖v - (fermiProj 1) v‖ ^ 2 + ∫ (a : Space), rexp (-μ) * ‖⟪fermiVec 1 a, v⟫‖ ^ 2 ≤ ‖v - (fermiProj 1) v‖ ^ 2 + ∫ (t : Space), (1 + G t) * ‖⟪fermiVec 1 t, v⟫‖ ^ 2
  exact add_le_add (mul_le_of_le_one_left (by positivity) (by simpa)) (integral_mono_of_nonneg
    (.of_forall fun _ => by positivity) hi (.of_forall fun t => by dsimp only; /-> t : Space  ⊢ rexp (-μ) * ‖⟪fermiVec 1 t, v⟫‖ ^ 2 ≤ (1 + G t) * ‖⟪fermiVec 1 t, v⟫‖ ^ 2 -/ grw [h t]))

/-! ### The residual of a dressed hole -/

/-- The kick of a single end turns the orbital with the profile `h` into the free hole at that end,
up to the relative error `ε`. -/
def Dresses (f h : ComplexPoint → ℂ) (ε : ℝ) : Prop :=
  ∀ y : ComplexPoint,
    letI g (t : Space) := Complex.exp (-f (ofSpace t - y) * I) - 1
    Integrable g ∧ ∃ v, fermiProj 1 v = v ∧ (∀ q, ⟪complexVec (star q), v⟫ = ν * h (q - y)) ∧
      ‖complexVec y - (1 + compress g) v‖ ≤ ε * ‖complexVec y‖

/-- The modulus of the hole at `y`, with the weight of its own end. -/
def weighted (f h : ComplexPoint → ℂ) (y : ComplexPoint) (t : Space) : ℝ :=
  √ν * ‖h (ofSpace t - y)‖ * √(exp (f (ofSpace t - y)).im)

/-- The root mean square of the phase `φ`, less some constant, in that hole, is at most `σ`. -/
def Sees (f h : ComplexPoint → ℂ) (y : ComplexPoint) (φ : Space → ℂ) (σ : ℝ) : Prop :=
  ∃ c : ℝ, OuterNormLe volume (fun t => weighted f h y t * sway (φ t - c)) σ

theorem Sees.neg : Sees f h y φ σ → Sees f h y (-φ ·) σ := fun ⟨c, H⟩ =>
  ⟨-c, by simpa only [Complex.ofReal_neg, ← neg_sub', sway_neg] using H⟩

/-- A bound on how much two phases magnify the same point. -/
def Clash (φ χ : Space → ℂ) (x : ℝ) : Prop := ∀ t, swelling (φ t) * swelling (χ t) / 8 ≤ x

theorem Clash.nonneg (H : Clash φ χ x) : 0 ≤ x := (sway_add_le (H 0)).1

theorem Clash.neg (H : Clash φ χ x) : Clash φ (-χ ·) x := by simpa only [Clash, swelling_neg]

theorem Clash.add (H : Clash χ ψ x) (h : Clash φ χ x') (h' : Clash φ ψ x'') :
    Clash φ (χ + ψ) ((1 + x) * (x' + x'')) := fun t => by
  --> ⊢ swelling (φ t) * swelling ((χ + ψ) t) / 8 ≤ (1 + x) * (x' + x'')
  have := H.nonneg
  --> this : 0 ≤ x
  have := swelling_nonneg (φ t)
  --> this : 0 ≤ swelling (φ t)
  rw [Pi.add_apply]
  --> ⊢ swelling (φ t) * swelling (χ t + ψ t) / 8 ≤ (1 + x) * (x' + x'')
  linear_combination swelling (φ t) / 8 * (sway_add_le (H t)).2.1 + (1 + x) * (h t + h' t)

/-- What a hole sees of a sum of two phases. -/
theorem Clash.sees (H : Clash φ χ x) :
    Sees f h y φ σ → Sees f h y χ σ' → Sees f h y (φ + χ) ((1 + x) * (σ + σ')) := by
  rintro ⟨a, ha⟩ ⟨b, hb⟩
  --> a : ℝ;  ha : OuterNormLe volume (fun t => weighted f h y t * sway (φ t - ↑a)) σ;  b : ℝ
  --> hb : OuterNormLe volume (fun t => weighted f h y t * sway (χ t - ↑b)) σ'
  refine ⟨a + b, ((ha.add hb).const_mul (by positivity [H.nonneg])).of_le fun t => ?_⟩
  --> t : Space
  --> ⊢ weighted f h y t * sway ((φ + χ) t - ↑(a + b)) ≤ (1 + x) * (weighted f h y t * sway (φ t - ↑a) + weighted f h y t * sway (χ t - ↑b))
  rw [Complex.ofReal_add, Pi.add_apply, add_sub_add_comm, ← mul_add, mul_left_comm, weighted]
  --> ⊢ √ν * ‖h (ofSpace t - y)‖ * √(rexp (f (ofSpace t - y)).im) * sway (φ t - ↑a + (χ t - ↑b)) ≤ √ν * ‖h (ofSpace t - y)‖ * √(rexp (f (ofSpace t - y)).im) * ((1 + x) * (sway (φ t - ↑a) + sway (χ t - ↑b)))
  grw [(sway_add_le (x := x) (by simpa [swelling] using H t)).2.2]

/-- The orbital with the profile `h` solves the equation of the hole at `y`, up to `σ`. -/
def Solves (u : Space → ℂ) (h : ComplexPoint → ℂ) (y : ComplexPoint) (σ : ℝ) : Prop :=
  ∃ v, (∀ q, ‖⟪complexVec (star q), v⟫‖ = ν * ‖h (q - y)‖) ∧
    DualLe (1 + overweight u) ((1 + compress (u · - 1)) v - complexVec y) (√ν * σ)

/-- In a minor, the free hole at `y` costs at most `n`. -/
def HasLeg (u : Space → ℂ) (y : ComplexPoint) (n : ℝ) : Prop :=
  BorderCostLe (1 + overweight u) (complexVec y) (√ν * n)

/-- The Cauchy-Schwarz inequality, for majorants. -/
theorem norm_integral_le_of_outerNormLe {F G : Space → ℝ} (hF : OuterNormLe volume F σ)
    (hG : OuterNormLe volume G σ') (pos : ∀ t, 0 ≤ G t) (le : ∀ t, ‖φ t‖ ≤ F t * G t) :
    ‖∫ t, φ t‖ ≤ σ * σ' := by
  have h := ((hF.sqrt_mul hG).of_le (g := fun t => √‖φ t‖)
    fun t => by grw [le, sqrt_mul' _ (pos t)]).lintegral_le
  --> h : ∫⁻ (r : Space), ENNReal.ofReal √‖φ r‖ ^ 2 ∂volume ≤ ENNReal.ofReal (√σ * √σ') ^ 2
  simp only [← sqrt_mul hF.1, ← ENNReal.ofReal_pow (sqrt_nonneg _), sq_sqrt (norm_nonneg _),
    sq_sqrt (mul_nonneg hF.1 hG.1)] at h
  --> h : ∫⁻ (r : Space), ENNReal.ofReal ‖φ r‖ ∂volume ≤ ENNReal.ofReal (σ * σ')
  exact (norm_integral_le_lintegral_norm φ).trans
    (ENNReal.toReal_le_of_le_ofReal (mul_nonneg hF.1 hG.1) h)

/-- The theorem of Pythagoras, for majorants. -/
theorem outerNormLe_sqrt_add {F G : Space → ℝ} :
    OuterNormLe volume F n → OuterNormLe volume G σ → (∀ t, 0 ≤ F t) →
    (∀ t, 0 ≤ G t) → OuterNormLe volume (fun t => √(F t ^ 2 + G t ^ 2)) √(n ^ 2 + σ ^ 2) := by
  rintro ⟨n₀, F', hF, le, total⟩ ⟨σ₀, G', hG, le', total'⟩ F₀ G₀
  --> n₀ : 0 ≤ n;  F' : Space → ENNReal;  hF : AEMeasurable F' volume
  --> le : ∀ (r : Space), ENNReal.ofReal (F r) ≤ F' r
  --> total : ∫⁻ (r : Space), F' r ^ 2 ∂volume ≤ ENNReal.ofReal n ^ 2;  σ₀ : 0 ≤ σ;  G' : Space → ENNReal
  --> hG : AEMeasurable G' volume;  le' : ∀ (r : Space), ENNReal.ofReal (G r) ≤ G' r
  --> total' : ∫⁻ (r : Space), G' r ^ 2 ∂volume ≤ ENNReal.ofReal σ ^ 2;  F₀ : ∀ (t : Space), 0 ≤ F t
  --> G₀ : ∀ (t : Space), 0 ≤ G t
  have e {a b} (ha : 0 ≤ a) (hb : 0 ≤ b) :
      ENNReal.ofReal √(a ^ 2 + b ^ 2) ^ 2 = .ofReal a ^ 2 + .ofReal b ^ 2 := by
    simp (disch := positivity) only [← ENNReal.ofReal_pow, sq_sqrt, ENNReal.ofReal_add]
  have root := ENNReal.rpow_inv_natCast_pow two_ne_zero
  --> root : ∀ (x : ENNReal), (x ^ (↑2)⁻¹) ^ 2 = x
  refine ⟨sqrt_nonneg _, fun t => (F' t ^ 2 + G' t ^ 2) ^ ((2 : ℕ) : ℝ)⁻¹, by fun_prop,
    fun t => ?_, ?_⟩
  --> t : Space
  --> ⊢ ENNReal.ofReal ((fun t => √(F t ^ 2 + G t ^ 2)) t) ≤ (fun t => (F' t ^ 2 + G' t ^ 2) ^ (↑2)⁻¹) t
  · grw [← ENNReal.pow_le_pow_left_iff two_ne_zero, root, e (F₀ t) (G₀ t), le, le']
  --> ⊢ ∫⁻ (r : Space), (fun t => (F' t ^ 2 + G' t ^ 2) ^ (↑2)⁻¹) r ^ 2 ∂volume ≤ ENNReal.ofReal √(n ^ 2 + σ ^ 2) ^ 2
  · simp only [root]
    --> ⊢ ∫⁻ (r : Space), F' r ^ 2 + G' r ^ 2 ∂volume ≤ ENNReal.ofReal √(n ^ 2 + σ ^ 2) ^ 2
    grw [lintegral_add_left' (by fun_prop), total, total', e n₀ σ₀]

/-- The weighted norm of the projection of a function `φ` on the sea. -/
theorem dualLe_of_integral {b : Orbital} {F : Space → ℝ} (hu : Integrable (u · - 1))
    (hF : OuterNormLe volume F σ) (e : ∀ x, ⟪x, b⟫ = ∫ t, φ t * ⟪x, fermiVec 1 t⟫)
    (le : ∀ t, ‖φ t‖ ≤ F t * √‖u t‖) : DualLe (1 + overweight u) b σ :=
  ⟨hF.1, fun x => by
    --> ⊢ ‖⟪x, b⟫‖ ≤ σ * √⟪x, (1 + overweight u) x⟫.re
    obtain ⟨hi, form⟩ := re_inner_one_add_compress (integrable_norm_sub_one hu) x
    --> hi : Integrable (fun t => (1 + (‖u t‖ - 1)) * ‖⟪fermiVec 1 t, x⟫‖ ^ 2) volume
    --> form : ⟪x, (1 + compress fun x => ↑(‖u x‖ - 1)) x⟫.re = ‖x - (fermiProj 1) x‖ ^ 2 + ∫ (t : Space), (1 + (‖u t‖ - 1)) * ‖⟪fermiVec 1 t, x⟫‖ ^ 2
    rw [e]
    --> ⊢ ‖∫ (t : Space), φ t * ⟪x, fermiVec 1 t⟫‖ ≤ σ * √⟪x, (1 + overweight u) x⟫.re
    exact norm_integral_le_of_outerNormLe (G := fun t => √‖u t‖ * ‖⟪fermiVec 1 t, x⟫‖) hF
      (.of_sq_le hi (by simp [mul_pow]) (form ▸ le_add_of_nonneg_left (by positivity)))
      (fun _ => by positivity) fun t => by grw [norm_mul, le, mul_assoc, norm_inner_symm]⟩

/-- **The dressed hole among other ends**, whose total phase is `φ`. Its residual is at most what it
sees of `φ`, plus a term for its own error. We also get the weighted norm of the free hole. -/
theorem Dresses.solves (H : Dresses f h ε) (hu : Integrable (u · - 1))
    (e : ∀ t, u t = .exp ((φ t - f (ofSpace t - y)) * I)) (hφ : Sees f h y φ σ)
    (hn : OuterNormLe volume (weighted f h y) n) (one : 1 ≤ n)
    (peak : ∀ t, |(φ t - f (ofSpace t - y)).im| ≤ μ)
    (hδ : exp (μ / 2) * (ε * ‖complexVec y‖) ≤ √ν * δ) (total : σ + 2 * δ ≤ σ') :
    Solves u h y σ' ∧ 0 ≤ σ' ∧
    DualLe (1 + overweight u) (complexVec y) (√ν * (n + σ' * (4 + σ') / 8)) := by
  obtain ⟨⟨c, hc⟩, hm, v, sea, values, error⟩ := And.intro hφ (H y)
  --> c : ℝ;  hc : OuterNormLe volume (fun t => weighted f h y t * sway (φ t - ↑c)) σ
  --> hm : Integrable (fun t => Complex.exp (-f (ofSpace t - y) * I) - 1) volume;  v : Orbital
  --> sea : (fermiProj 1) v = v;  values : ∀ (q : ComplexPoint), ⟪complexVec (star q), v⟫ = ↑ν * h (q - y)
  --> error : ‖complexVec y - (1 + compress fun t => Complex.exp (-f (ofSpace t - y) * I) - 1) v‖ ≤ ε * ‖complexVec y‖
  have unit := Complex.norm_exp_ofReal_mul_I (-c)
  --> unit : ‖Complex.exp (↑(-c) * I)‖ = 1
  set k := Complex.exp ((-c : ℝ) * I)
  set m := fun t => Complex.exp (-f (ofSpace t - y) * I)
  have slack : DualLe (1 + overweight u) (complexVec y - (1 + compress (m · - 1)) v) (√ν * δ) :=
    dualLe_of_le (le_re_inner_compress (integrable_norm_sub_one hu) ((abs_nonneg _).trans (peak 0))
        fun t => by grw [← peak t, ← le_abs_self]; /-> t : Space  ⊢ rexp (-(φ t - f (ofSpace t - y)).im) ≤ 1 + (‖u t‖ - 1) -/ simp [e, Complex.norm_exp])
      (by grw [← hδ, ← error])
  have δ₀ := nonneg_of_mul_nonneg_right slack.1 (sqrt_pos.2 ν_pos)
  --> δ₀ : 0 ≤ δ
  have σ₀ := hc.1
  -- A kick acts on the dressed hole by multiplication.
  --> σ₀ : 0 ≤ σ
  have acts {w : Space → ℂ} (hw : Integrable (w · - 1)) (x) :
      letI g t := w t * (ν * h (ofSpace t - y)) * ⟪x, fermiVec 1 t⟫
      Integrable g ∧ ⟪x, (1 + compress (w · - 1)) v⟫ = ∫ t, g t := by
    simpa [← values, star_ofSpace, complexVec_ofSpace, sea, mul_assoc] using
      inner_add_inner_compress hw x v
  have ku (t) : k * u t = .exp ((φ t - c) * I) * m t := by
    simp only [e, k, m, ← Complex.exp_add]; push_cast; /-> ⊢ Complex.exp (-↑c * I + (φ t - f (ofSpace t - y)) * I) = Complex.exp ((φ t - ↑c) * I + -f (ofSpace t - y) * I) -/ ring_nf
  have size (t) : ‖m t * (ν * h (ofSpace t - y))‖ * √‖((φ t - c) * I).exp‖ =
      √ν * weighted f h y t * √‖u t‖ := by
    rw [weighted, show ‖u t‖ = ‖k * u t‖ by simp [unit], ku,
      show exp _ = ‖m t‖ by simp [m, Complex.norm_exp]]
    --> ⊢ … = √ν * (√ν * ‖h (ofSpace t - y)‖ * √‖m t‖) * √‖Complex.exp ((φ t - ↑c) * I) * m t‖
    simp only [norm_mul, Complex.norm_of_nonneg ν_pos.le, sqrt_mul (norm_nonneg _)]
    --> ⊢ ‖m t‖ * (ν * ‖h (ofSpace t - y)‖) * √‖Complex.exp ((φ t - ↑c) * I)‖ = … * (√‖Complex.exp ((φ t - ↑c) * I)‖ * √‖m t‖)
    conv_lhs => rw [← mul_self_sqrt ν_pos.le, ← mul_self_sqrt (norm_nonneg (m t))]
    --> ⊢ √‖m t‖ * √‖m t‖ * (√ν * √ν * ‖h (ofSpace t - y)‖) * √‖Complex.exp ((φ t - ↑c) * I)‖ = …
    ring
  refine ⟨⟨k • v, fun q => by simp [values, unit, ν_pos.le], ?_⟩, by linarith, ?_⟩
  --> ⊢ DualLe (1 + overweight u) ((1 + compress fun x => u x - 1) (k • v) - complexVec y) (√ν * σ')
  · -- The residual comes from the difference of the two kicks.
    rw [← sub_sub_sub_cancel_right _ _ ((1 + compress (m · - 1)) v)]
    --> ⊢ DualLe (1 + overweight u) (… - (1 + compress fun x => m x - 1) v - (complexVec y - (1 + compress fun x => m x - 1) v)) (√ν * σ')
    refine ((dualLe_of_integral (φ := fun t => (k * u t - m t) * (ν * h (ofSpace t - y))) hu
      (hc.const_mul (sqrt_nonneg ν)) (fun x => ?_) fun t => ?_).sub slack).mono
      (by linear_combination √ν * (total + δ₀))
    --> x : Orbital  ⊢ ⟪x, …⟫ = ∫ (t : Space), (k * u t - m t) * (↑ν * h (ofSpace t - y)) * ⟪x, fermiVec 1 t⟫
    · rw [map_smul, inner_sub_right, inner_smul_right, (acts hu x).2, (acts hm x).2,
        ← integral_const_mul, ← integral_sub ((acts hu x).1.const_mul k) (acts hm x).1]
      --> ⊢ ∫ (a : Space), k * (u a * (↑ν * h (ofSpace a - y)) * ⟪x, fermiVec 1 a⟫) - Complex.exp (-f (ofSpace a - y) * I) * (↑ν * h (ofSpace a - y)) * ⟪x, fermiVec 1 a⟫ = …
      simp only [sub_mul, mul_assoc, m]
    --> t : Space
    --> ⊢ ‖(k * u t - m t) * (↑ν * h (ofSpace t - y))‖ ≤ √ν * (weighted f h y t * sway (φ t - ↑c)) * √‖u t‖
    · grw [ku, ← sub_one_mul, mul_assoc, norm_mul, norm_exp_sub_one_le_sway]
      --> ⊢ √‖Complex.exp ((φ t - ↑c) * I)‖ * sway (φ t - ↑c) * ‖m t * (↑ν * h (ofSpace t - y))‖ ≤ …
      linear_combination sway (φ t - c) * size t
  -- The free hole is nearly the dressed one, times its own kick.
  --> ⊢ DualLe (1 + overweight u) (complexVec y) (√ν * (n + σ' * (4 + σ') / 8))
  have pos (t) : 0 ≤ weighted f h y t := by unfold weighted; /-> ⊢ 0 ≤ √ν * ‖h (ofSpace t - y)‖ * √(rexp (f (ofSpace t - y)).im) -/ positivity
  have half := hc.const_mul (c := 2⁻¹) (by simp)
  --> half : OuterNormLe volume (fun x => 2⁻¹ * (weighted f h y x * sway (φ x - ↑c))) (2⁻¹ * σ)
  rw [← add_sub_cancel ((1 + compress (m · - 1)) v) (complexVec y)]
  --> ⊢ DualLe (1 + overweight u) ((1 + compress fun x => m x - 1) v + (complexVec y - (1 + compress fun x => m x - 1) v)) (√ν * (n + σ' * (4 + σ') / 8))
  refine ((dualLe_of_integral hu
    ((half.add (outerNormLe_sqrt_add hn half pos fun t => by
      --> t : Space  ⊢ 0 ≤ 2⁻¹ * (weighted f h y t * sway (φ t - ↑c))
      unfold sway; positivity [pos t])).const_mul (sqrt_nonneg ν))
    (fun x => (acts hm x).2) fun t => ?_).add slack).mono ?_
  --> t : Space
  --> ⊢ ‖Complex.exp (-f (ofSpace t - y) * I) * (↑ν * h (ofSpace t - y))‖ ≤ √ν * (2⁻¹ * (weighted f h y t * sway (φ t - ↑c)) + √(weighted f h y t ^ 2 + (2⁻¹ * (weighted f h y t * sway (φ t - ↑c))) ^ 2)) * √‖u t‖
  · grw [le_mul_of_one_le_right (norm_nonneg (m t * _)) (one_le_mul_sway (φ t - c)),
      ← mul_assoc ‖_‖, size, mul_left_comm 2⁻¹, mul_pow (weighted ..), ← mul_one_add,
      sqrt_mul (sq_nonneg _), sqrt_sq (pos t)]
    --> ⊢ √ν * weighted f h y t * √‖u t‖ * (2⁻¹ * sway (φ t - ↑c) + √(1 + (2⁻¹ * sway (φ t - ↑c)) ^ 2)) ≤ √ν * (weighted f h y t * (2⁻¹ * sway (φ t - ↑c)) + weighted f h y t * √(1 + (2⁻¹ * sway (φ t - ↑c)) ^ 2)) * √‖u t‖
    exact le_of_eq (by ring)
  --> ⊢ √ν * (2⁻¹ * σ + √(n ^ 2 + (2⁻¹ * σ) ^ 2)) + √ν * δ ≤ √ν * (n + σ' * (4 + σ') / 8)
  · grw [← mul_add, (sqrt_le_left (y := n + σ ^ 2 / 8) (by positivity)).2
      (by nlinarith [sq_nonneg (σ ^ 2)] : n ^ 2 + (2⁻¹ * σ) ^ 2 ≤ _)]
    --> ⊢ √ν * (2⁻¹ * σ + (n + σ ^ 2 / 8) + δ) ≤ √ν * (n + σ' * (4 + σ') / 8)
    gcongr _ * ?_
    --> ⊢ 2⁻¹ * σ + (n + σ ^ 2 / 8) + δ ≤ n + σ' * (4 + σ') / 8
    nlinarith

/-! ### Bounds on the density matrices -/

theorem complexMoment_eq_minor (A : ComplexEnds) :
    complexMoment u A =
      minor (1 + compress (u · - 1)) (complexVec (star A.1)) (complexVec A.2) := by
  rw [complexMoment, ← sourceDet_zero, sourceDet, sourceDet, add_zero]; /-> ⊢ fredholmDet ((1 + compress fun x => u x - 1) + sourceOp A) - fredholmDet (1 + compress fun x => u x - 1) = … -/ rfl

/-- The costs of the two free holes of a dipole, and the residual of the second. -/
structure HasLegs (u : Space → ℂ) (h : ComplexPoint → ℂ) (A : ComplexEnds) (m m' σ : ℝ) : Prop where
  row : HasLeg u (star A.1) m
  column : HasLeg u A.2 m'
  solves : Solves u h A.2 σ

section Moments

variable {A B : ComplexEnds} {m m' n' l l' : ℝ}
  (W : TraceDominates (overweight u) (1 + compress (u · - 1)) Λ)
  (hA : HasLegs u h A m m' σ) (hl : ‖h (A.1 - A.2)‖ ≤ l)
include W hA hl

/-- Two bounds on the moment with one electron removed. The first uses free holes. The second uses
the dressed one, and is better if its value `l` at the other end is small. -/
theorem norm_complexMoment_le_line :
    ‖complexMoment u A‖ ≤ ν * exp Λ * (m * m') ∧ ‖complexMoment u A‖ ≤ ν * exp Λ * (l + m * σ) := by
  obtain ⟨hm, hm', v, values, le⟩ := hA
  --> hm : HasLeg u (star A.1) m;  hm' : HasLeg u A.2 m';  v : Orbital
  --> values : ∀ (q : ComplexPoint), ‖⟪complexVec (star q), v⟫‖ = ν * ‖h (q - A.2)‖
  --> le : DualLe (1 + overweight u) ((1 + compress fun x => u x - 1) v - complexVec A.2) (√ν * σ)
  have := ν_pos
  --> this : 0 < ν
  rw [complexMoment_eq_minor]
  --> ⊢ ‖minor (1 + compress fun x => u x - 1) (complexVec (star A.1)) (complexVec A.2)‖ ≤ ν * rexp Λ * (m * m') ∧ ‖minor (1 + compress fun x => u x - 1) (complexVec (star A.1)) (complexVec A.2)‖ ≤ ν * rexp Λ * (l + m * σ)
  constructor
  --> ⊢ ‖minor (1 + compress fun x => u x - 1) (complexVec (star A.1)) (complexVec A.2)‖ ≤ ν * rexp Λ * (m * m')
  · linear_combination W.norm_minor_le_mul hm hm' + exp Λ * m * m' * mul_self_sqrt this.le
  --> ⊢ ‖minor (1 + compress fun x => u x - 1) (complexVec (star A.1)) (complexVec A.2)‖ ≤ ν * rexp Λ * (l + m * σ)
  · grw [W.norm_minor_le hm le.borderCostLe, values, hl]
    --> ⊢ rexp Λ * (ν * l + √ν * m * (√ν * σ)) ≤ ν * rexp Λ * (l + m * σ)
    linear_combination exp Λ * m * σ * mul_self_sqrt this.le

/-- The bounds with free and with dressed holes for two electrons, which may be exchanged. -/
theorem norm_doubleMoment_le_lines (hB : HasLegs u h B n n' σ') (hl' : ‖h (B.1 - B.2)‖ ≤ l')
    (hx : ‖h (A.1 - B.2)‖ ≤ x) (hx' : ‖h (B.1 - A.2)‖ ≤ x') :
    ‖doubleMoment u A B‖ ≤ ν ^ 2 * exp Λ * (m * m' * (n * n')) ∧
    ‖doubleMoment u A B‖ ≤
      ν ^ 2 * exp Λ * ((l + m * σ) * (l' + n * σ') + (x' * (x + m * σ') + x * (n * σ))) := by
  obtain ⟨⟨hm, hm', v, values, le⟩, hn, hn', v', values', le'⟩ := And.intro hA hB
  --> hm : HasLeg u (star A.1) m;  hm' : HasLeg u A.2 m';  v : Orbital
  --> values : ∀ (q : ComplexPoint), ‖⟪complexVec (star q), v⟫‖ = ν * ‖h (q - A.2)‖
  --> le : DualLe (1 + overweight u) ((1 + compress fun x => u x - 1) v - complexVec A.2) (√ν * σ)
  --> hn : HasLeg u (star B.1) n;  hn' : HasLeg u B.2 n';  v' : Orbital
  --> values' : ∀ (q : ComplexPoint), ‖⟪complexVec (star q), v'⟫‖ = ν * ‖h (q - B.2)‖
  --> le' : DualLe (1 + overweight u) ((1 + compress fun x => u x - 1) v' - complexVec B.2) (√ν * σ')
  have pos {a} (h : 0 ≤ √ν * a) := nonneg_of_mul_nonneg_right h (sqrt_pos.2 ν_pos)
  --> pos : ∀ {a : ℝ}, 0 ≤ √ν * a → 0 ≤ a
  obtain ⟨⟨_, _⟩, _, _⟩ :=
    And.intro (And.intro (pos le.1) (pos le'.1)) (And.intro (pos hm.nonneg) (pos hn.nonneg))
  --> left✝¹ : 0 ≤ σ;  right✝¹ : 0 ≤ σ';  left✝ : 0 ≤ m;  right✝ : 0 ≤ n
  obtain ⟨_, _⟩ := And.intro ((norm_nonneg _).trans hl') ((norm_nonneg _).trans hx)
  --> left✝ : 0 ≤ l';  right✝ : 0 ≤ x
  rw [doubleMoment, complexMoment_eq_minor, sourceDet, ← add_assoc]
  --> ⊢ ‖fredholmDet ((1 + compress fun x => u x - 1) + sourceOp A + sourceOp B) - sourceDet u (sourceOp A) - minor (1 + compress fun x => u x - 1) (complexVec (star B.1)) (complexVec B.2)‖ ≤ … ∧ ‖fredholmDet ((1 + compress fun x => u x - 1) + sourceOp A + sourceOp B) - sourceDet u (sourceOp A) - minor (1 + compress fun x => u x - 1) (complexVec (star B.1)) (complexVec B.2)‖ ≤ …
  refine ⟨(W.norm_double_le_mul hm hm' hn hn').trans ?_,
    (W.norm_doubleMinor_le hm le.borderCostLe hn le'.borderCostLe).trans ?_⟩
  on_goal 2 => grw [← hl, ← hl', ← hx', ← hx]
  --> ⊢ rexp Λ * (√ν * m * (√ν * m') * (√ν * n * (√ν * n'))) ≤ ν ^ 2 * rexp Λ * (m * m' * (n * n'))
  all_goals
    simp only [values, values', fun a => mul_mul_mul_comm (√ν) a (√ν), mul_self_sqrt ν_pos.le]
    exact le_of_eq (by ring)

end Moments

end Jellium.Sharp

end

end Jellium.Upper.Sharp.Strip.Dressing

section Jellium.Upper.Sharp.Strip.Traces

/-!
# Functions and integrals about one complex end

The charts bound how much the kick of a complex end can magnify the sea, and how dense its hole is.
We integrate both over all space, and also bound them in each direction.

We call either function a *cloud* about the end. The numerics are in `Ends.py`.

## Main statements

* `EndChecks.integral_bias_le`: what one end adds to the logarithm of a determinant.
* `EndChecks.outerNormLe_weighted`: the weighted norm of its dressed hole.
* `EndChecks.endCloud_le_lobed`: the bound in each direction, for integrals about two ends.
-/

open MeasureTheory Real Finset Numerics Jellium.Math Jellium.Kick Jellium.Growth
open scoped Shortcuts ComplexConjugate

noncomputable section

namespace Jellium.Sharp

/-- The assertions of `Ends.py`, and those that it imports. -/
structure EndChecks : Prop extends ChartChecks where
  heights : 0 < strip_heights ∧ 3 * strip_heights ≤ strip_charts ∧
    ∀ c < strip_heights, ∀ s < 3, strip_chart_function (3 * c + s) = (s + 1) % 3 ∧
      strip_chart_rows (3 * c + s) = strip_chart_rows (3 * c)
  lobes : 0 < strip_lenses ∧ ∀ kind < 3, ∀ s < 2, strip_lobes_hold kind s = 1

/-- The point is within height `c` of real space. -/
def AtHeight (c : ℕ) (p : ComplexPoint) : Prop := c < strip_heights ∧ ‖p.im‖ ≤ strip_height c

/-- The real part of the vector is at least `g` quarters long. -/
def Reaches (p : ComplexPoint) (g : ℕ) : Prop := g / 4 ≤ ‖p.re‖

/-- The layer of a vector. -/
abbrev stratum (x : Space) : ℕ := min (layerOf (1 / 16) x) strip_last

variable {c s kind g i k sign : ℕ} {p q : ComplexPoint} {a b w : ℝ} {z : ℂ}

theorem AtHeight.ofSpace_sub (h : AtHeight c p) (t : Space) : AtHeight c (ofSpace t - p) := by
  simpa [AtHeight] using h

theorem AtHeight.sub_ofSpace (h : AtHeight c p) (t : Space) : AtHeight c (p - ofSpace t) := by
  simpa [AtHeight] using h

theorem AtHeight.star (h : AtHeight c p) : AtHeight c (star p) := by simpa [AtHeight] using h

theorem Reaches.symm (h : Reaches (p - q) g) : Reaches (q - p) g := by
  simpa [Reaches, norm_sub_rev] using h

theorem Reaches.le_layerOf (h : Reaches p g) : 4 * g ≤ layerOf (1 / 16) p.re :=
  (Math.le_layerOf (by simp)).2 (le_trans (by push_cast; linarith) h)

theorem strip_density_eq : strip_density = ν := ν_eq.symm

theorem exp_div_sub_one_le (a : ℝ) (h : 1 ≤ w) : exp (a / w) - 1 ≤ (exp a - 1) / w := by
  have := convexOn_exp.2 (Set.mem_univ a) (Set.mem_univ 0) (by positivity : 0 ≤ w⁻¹)
    (sub_nonneg.2 (inv_le_one_of_one_le₀ h)) (by simp)
  --> this : rexp (w⁻¹ • a + (1 - w⁻¹) • 0) ≤ w⁻¹ • rexp a + (1 - w⁻¹) • rexp 0
  simp only [smul_eq_mul, mul_zero, add_zero, exp_zero, div_eq_inv_mul] at this ⊢
  --> this : rexp (w⁻¹ * a) ≤ w⁻¹ * rexp a + (1 - w⁻¹) * 1  ⊢ rexp (w⁻¹ * a) - 1 ≤ w⁻¹ * (rexp a - 1)
  linarith

/-! ### Clouds and their majorants -/

/-- The weighted density of the hole of an end, or the magnification by its kick. -/
def endCloud (kind s : ℕ) (p : ComplexPoint) : ℝ :=
  strip_cloud_of kind ‖dressedHole p‖ (complexPhase 0 p).im |(complexPhase s p).im|

theorem weighted_sq (t : Space) :
    weighted (complexPhase 0) dressedHole p t ^ 2 = ν * endCloud 0 0 (ofSpace t - p) := by
  simp [weighted, endCloud, strip_cloud_of, mul_pow, ν_pos.le, exp_nonneg, mul_assoc]

theorem strip_cloud_of_nonneg : 0 ≤ strip_cloud_of kind a b w := by
  unfold strip_cloud_of; /-> ⊢ 0 ≤ if kind = 0 then a ^ 2 * rexp b else |rexp (↑kind * w) - 1| -/ positivity

/-- A real end magnifies nothing. -/
theorem AtHeight.endCloud_eq_zero (h : AtHeight c p) (e : strip_chart_rows (3 * c) = 0) :
    endCloud (kind + 1) s p = 0 := by
  have real : p = ofSpace p.re := ComplexPoint.ext rfl
    (by simpa [strip_height, strip_chart_height, e, ComplexPoint.im_ofSpace] using h.2)
  rw [real]
  --> ⊢ endCloud (kind + 1) s (ofSpace p.re) = 0
  simp [endCloud, strip_cloud_of, (continues_complexPhase s).real]

theorem endCloud_le {t : ℝ} (ht : 1 ≤ t) (ha : ‖dressedHole p‖ ≤ a / t ^ 2)
    (hb : (complexPhase 0 p).im ≤ b) (hw : |(complexPhase s p).im| ≤ w / t ^ 4) :
    endCloud kind s p ≤ strip_cloud_of kind a b w / t ^ 4 := by
  unfold endCloud strip_cloud_of
  --> ⊢ (if kind = 0 then ‖dressedHole p‖ ^ 2 * rexp (complexPhase 0 p).im else |rexp (↑kind * |(complexPhase s p).im|) - 1|) ≤ (if kind = 0 then a ^ 2 * rexp b else |rexp (↑kind * w) - 1|) / t ^ 4
  split_ifs
  --> h✝ : kind = 0  ⊢ ‖dressedHole p‖ ^ 2 * rexp (complexPhase 0 p).im ≤ a ^ 2 * rexp b / t ^ 4
  · grw [ha, hb]; /-> ⊢ (a / t ^ 2) ^ 2 * rexp b ≤ a ^ 2 * rexp b / t ^ 4 -/ exact le_of_eq (by ring)
  --> h✝ : ¬kind = 0  ⊢ |rexp (↑kind * |(complexPhase s p).im|) - 1| ≤ |rexp (↑kind * w) - 1| / t ^ 4
  · grw [abs_of_nonneg (sub_nonneg.2 (one_le_exp (by positivity))), hw, ← le_abs_self,
      ← mul_div_assoc, exp_div_sub_one_le _ (one_le_pow₀ ht)]

/-- The majorant of a cloud. -/
def cloudTaper (kind s c : ℕ) : Taper :=
  ⟨strip_last, strip_cloud kind s c, fun _ => strip_cloud_of_nonneg⟩

/-- One of the two radial functions in a cloud's majorant with lobes. -/
def lobeTaper (kind s c part : ℕ) : Taper :=
  ⟨strip_last, (|strip_lobe kind s c part ·|), fun _ => abs_nonneg _⟩

/-- The majorant of a cloud whose lobes point along `n`. -/
def lobed (kind s c : ℕ) (n t : Space) : ℝ :=
  (lobeTaper kind s c 0).eval (1 / 16) t +
    strip_height c ^ 2 * (lobeTaper kind s c 1).eval (1 / 16) t * inner ℝ n (‖t‖⁻¹ • t) ^ 2

theorem lobed_nonneg {n t : Space} : 0 ≤ lobed kind s c n t := by
  simp only [lobed, Taper.eval, lobeTaper]; /-> ⊢ 0 ≤ |strip_lobe kind s c 0 (min (layerOf (1 / 16) t) strip_last)| / max 1 (‖t‖ / ((↑strip_last + 1) * (1 / 16))) ^ 4 + strip_height c ^ 2 * (|strip_lobe kind s c 1 (min (layerOf (1 / 16) t) strip_last)| / max 1 (‖t‖ / ((↑strip_last + 1) * (1 / 16))) ^ 4) * inner ℝ n (‖t‖⁻¹ • t) ^ 2 -/ positivity

/-- The imaginary part of a pair phase, or the mean of the hole's cloud and its mirror image. -/
def evenValue (s : ℕ) (p : ComplexPoint) : ℝ :=
  if s < 2 then |(complexPhase s p).im| else (endCloud 0 0 p + endCloud 0 0 (star p)) / 2

theorem dot_star_self (p : ComplexPoint) : (star p).dot (star p) = conj (p.dot p) := by
  simp [ComplexPoint.dot]

/-- The integrand of a trace is convex and vanishes at 0, so it falls at least as fast as
`evenValue`. -/
theorem strip_excess_le (hw : 1 ≤ w) (h : evenValue s p ≤ b / w) :
    strip_excess k s (evenValue s p) ≤ strip_excess k s b / w := by
  have pos : 0 ≤ evenValue s p := by unfold evenValue endCloud strip_cloud_of; /-> ⊢ 0 ≤ if s < 2 then |(complexPhase s p).im| else ((if 0 = 0 then ‖dressedHole p‖ ^ 2 * rexp (complexPhase 0 p).im else |rexp (↑0 * |(complexPhase 0 p).im|) - 1|) + if 0 = 0 then ‖dressedHole (star p)‖ ^ 2 * rexp (complexPhase 0 (star p)).im else |rexp (↑0 * |(complexPhase 0 (star p)).im|) - 1|) / 2 -/ positivity
  simp only [strip_excess, strip_cosh_eq]
  --> ⊢ (if s < 2 then cosh (2 ^ k * evenValue s p) - 1 else |evenValue s p|) ≤ (if s < 2 then cosh (2 ^ k * b) - 1 else |b|) / w
  split
  --> h✝ : s < 2  ⊢ cosh (2 ^ k * evenValue s p) - 1 ≤ (cosh (2 ^ k * b) - 1) / w
  · grw [cosh_le_cosh.2
        (abs_le_abs_of_nonneg (by positivity) (mul_le_mul_of_nonneg_left h (by positivity))),
      ← mul_div_assoc, cosh_eq, cosh_eq, ← neg_div]
    --> ⊢ (rexp (2 ^ k * b / w) + rexp (-(2 ^ k * b) / w)) / 2 - 1 ≤ ((rexp (2 ^ k * b) + rexp (-(2 ^ k * b))) / 2 - 1) / w
    linear_combination (exp_div_sub_one_le (2 ^ k * b) hw +
      exp_div_sub_one_le (-(2 ^ k * b)) hw) / 2
  --> h✝ : ¬s < 2  ⊢ |evenValue s p| ≤ |b| / w
  · grw [abs_of_nonneg pos, h, ← le_abs_self]

namespace EndChecks

variable (H : EndChecks)
include H

/-! ### Pointwise bounds -/

theorem atHeight_ofSpace (x : Space) : AtHeight 0 (ofSpace x) :=
  ⟨H.heights.1,
    by rw [ComplexPoint.im_ofSpace, norm_zero, strip_height, strip_chart_height]; /-> ⊢ 0 ≤ ↑(strip_chart_rows (3 * 0)) / 64 -/ positivity⟩

/-- What the charts of one height say about a value `z`. -/
structure Bounds (n power : ℕ) (p : ComplexPoint) (kind : ℕ) (z : ℂ) : Prop where
  top : extent kind z ≤ strip_top n kind (min (layerOf (1 / 16) p.re) strip_last)
  tail : extent kind z ≤
    strip_top n kind (min (layerOf (1 / 16) p.re) strip_last) / max 1 (‖p.re‖ / strip_edge) ^ power
  beyond {i : ℕ} : i ≤ layerOf (1 / 16) p.re → extent kind z ≤ strip_beyond n kind i

/-- The three charts of a height apply. -/
theorem bounds (hp : AtHeight c p) (hs : s < 3) (hk : kind < 4) :
    Bounds (3 * c + s) (if (s + 1) % 3 = 0 then 2 else 4) p kind
      (charted ((s + 1) % 3) p.length) := by
  obtain ⟨e, rows⟩ := H.heights.2.2 c hp.1 s hs
  --> e : strip_chart_function (3 * c + s) = (s + 1) % 3
  --> rows : strip_chart_rows (3 * c + s) = strip_chart_rows (3 * c)
  have hn : 3 * c + s < strip_charts := by linarith [H.heights.2.1, hp.1]
  have hy : ‖p.im‖ ≤ strip_chart_height (3 * c + s) := by rw [strip_chart_height, rows]; /-> ⊢ ‖p.im‖ ≤ ↑(strip_chart_rows (3 * c)) / 64 -/ exact hp.2
  have top := H.extent_le hy hn hk
  --> top : extent kind (charted (strip_chart_function (3 * c + s)) p.length) ≤ strip_top (3 * c + s) kind (min (layerOf (1 / 16) p.re) strip_last)
  have edge : 0 < strip_edge := by unfold strip_edge; positivity
  refine e ▸ ⟨top, ?_, fun h => top.trans (strip_top_le_beyond h)⟩
  --> ⊢ extent kind (charted (strip_chart_function (3 * c + s)) p.length) ≤ strip_top (3 * c + s) kind (min (layerOf (1 / 16) p.re) strip_last) / max 1 (‖p.re‖ / strip_edge) ^ if strip_chart_function (3 * c + s) = 0 then 2 else 4
  obtain h | h := le_total (‖p.re‖ / strip_edge) 1
  --> h : ‖p.re‖ / strip_edge ≤ 1
  · rwa [max_eq_left h, one_pow, div_one]
  --> h : 1 ≤ ‖p.re‖ / strip_edge
  · rw [max_eq_right h, min_eq_right
      ((le_layerOf (by simp)).2 (le_trans (by simp [strip_edge]) ((one_le_div edge).1 h)))]
    --> ⊢ … ≤ strip_top (3 * c + s) kind strip_last / (‖p.re‖ / strip_edge) ^ …
    exact extent_le_norm.trans (H.norm_le_tail hy hn hk h (div_mul_cancel₀ _ edge.ne'))

theorem hole (hp : AtHeight c p) : Bounds (3 * c + 2) 2 p 3 (dressedHole p) :=
  H.bounds hp (s := 2) (by simp) (by simp)

/-- A cloud on one square. -/
theorem endCloud_le_square (e : p.dot p = z ^ 2) (h : InSquare 0 i k sign z) :
    endCloud kind s p ≤ strip_cloud_on kind s i k sign := by
  have le := @endCloud_le s kind p (t := 1) (ht := le_rfl)
  --> le : ∀ (a b w : ℝ), ‖dressedHole p‖ ≤ a / 1 ^ 2 → (complexPhase 0 p).im ≤ b → |(complexPhase s p).im| ≤ w / 1 ^ 4 → endCloud kind s p ≤ strip_cloud_of kind a b w / 1 ^ 4
  simp only [one_pow, div_one, complexPhase, e,
    show dressedHole p = _ from charted_of_sq (f := 0) e] at le
  --> le : ∀ (a b w : ℝ), ‖charted 0 z‖ ≤ a → (phaseOfSq 0 0 (z ^ 2)).im ≤ b → |(phaseOfSq 0 s (z ^ 2)).im| ≤ w → endCloud kind s p ≤ strip_cloud_of kind a b w
  exact le _ _ _ (H.extent_le_disc h 0 3)
    (sub_le_iff_le_add'.1 ((Complex.im_le_norm _).trans (H.norm_sub_le_disc h 1)))
    (H.extent_le_disc h (s + 1) 2)

/-- The even value, on the squares of a column up to a row. -/
theorem evenValue_le_rise (e : p.dot p = z ^ 2) (hi : z.re ∈ bin (strip_side 0) i)
    (h : |z.im| ≤ (k + 1) * strip_side 0) : evenValue s p ≤ strip_rise k s i := by
  have e' : (star p).dot (star p) = conj z ^ 2 := by rw [dot_star_self, e, map_pow]
  wlog pos : 0 ≤ z.im generalizing p z
  --> this : ∀ {p : ComplexPoint} {z : ℂ}, p.dot p = z ^ 2 → z.re ∈ bin (strip_side 0) i → |z.im| ≤ (↑k + 1) * strip_side 0 → (star p).dot (star p) = (starRingEnd ℂ) z ^ 2 → 0 ≤ z.im → evenValue s p ≤ strip_rise k s i
  --> pos : ¬0 ≤ z.im
  · simpa [evenValue, add_comm, ((continues_complexPhase s).reflect p).2] using
      this e' hi (by simpa) (by simpa) (by simpa using le_of_not_ge pos)
  --> pos : 0 ≤ z.im
  obtain ⟨j, hj, mem⟩ := exists_bin pos (le_of_abs_le h)
  --> j : ℕ;  hj : j ≤ k;  mem : z.im ∈ bin (strip_side 0) j
  have upper : InSquare 0 i j 0 z := ⟨hi, by simpa using mem⟩
  grw [← (le_running_max (strip_even · s i) (strip_rise.eq_1 · s i) hj).1, evenValue, strip_even]
  --> ⊢ (if s < 2 then |(complexPhase s p).im| else (endCloud 0 0 p + endCloud 0 0 (star p)) / 2) ≤ if s < 2 then strip_kept_top (s + 1) 2 i j 0 else (strip_cloud_on 0 0 i j 0 + strip_cloud_on 0 0 i j 1) / 2
  split
  --> h✝ : s < 2  ⊢ |(complexPhase s p).im| ≤ strip_kept_top (s + 1) 2 i j 0
  · rw [complexPhase, e]; /-> ⊢ |(phaseOfSq 0 s (z ^ 2)).im| ≤ strip_kept_top (s + 1) 2 i j 0 -/ exact H.extent_le_disc upper (s + 1) 2
  --> h✝ : ¬s < 2
  --> ⊢ (endCloud 0 0 p + endCloud 0 0 (star p)) / 2 ≤ (strip_cloud_on 0 0 i j 0 + strip_cloud_on 0 0 i j 1) / 2
  · grw [H.endCloud_le_square e upper,
      H.endCloud_le_square (k := j) (sign := 1) e' ⟨hi, by simpa using mem⟩]

variable (hp : AtHeight c p) (hs : s < 2)
include hp hs

theorem phase (kind : ℕ) (hk : kind < 4 := by decide) :
    Bounds (3 * c + s) 4 p kind (complexPhase s p) := by
  simpa [Nat.mod_eq_of_lt (Nat.succ_lt_succ hs), charted_succ] using
    H.bounds hp (Nat.lt_succ_of_lt hs) hk

theorem endCloud_le_eval : endCloud kind s p ≤ (cloudTaper kind s c).eval (1 / 16) p.re :=
  endCloud_le (le_max_left ..) (H.hole hp).tail (le_of_abs_le (H.phase hp two_pos 2).top)
    (H.phase hp hs 2).tail

/-- The swells bound the imaginary part of a phase, from a layer on. -/
theorem le_strip_swell (h : i ≤ layerOf (1 / 16) p.re) :
    swelling (complexPhase s p) ≤ strip_swell 0 s c i ∧
    ∀ kind ≠ 0, endCloud kind s p ≤ strip_swell kind s c i := by
  have le : |(complexPhase s p).im| ≤ _ := (H.phase hp hs 2).beyond h
  --> le : |(complexPhase s p).im| ≤ strip_beyond (3 * c + s) 2 i
  refine ⟨by simpa [swelling, strip_swell, strip_sinh_eq, div_le_div_iff_of_pos_right],
    fun k hk => ?_⟩
  --> k : ℕ;  hk : k ≠ 0  ⊢ endCloud k s p ≤ strip_swell k s c i
  simp only [endCloud, strip_cloud_of, strip_swell, hk, ite_false]
  --> ⊢ |rexp (↑k * |(complexPhase s p).im|) - 1| ≤ rexp (↑k * strip_beyond (3 * c + s) 2 i) - 1
  grw [abs_of_nonneg (sub_nonneg.2 (one_le_exp (by positivity))), le]

/-- **The majorant with lobes**, which point along the imaginary part. -/
theorem endCloud_le_lobed (hk : kind < 3) {n : Space} (hn : ‖p.im‖ • n = p.im) :
    endCloud kind s p ^ min (kind + 1) 2 ≤
      strip_swell kind s c (stratum p.re) ^ min kind 1 * lobed kind s c n p.re := by
  obtain ⟨tail, all⟩ :=
    not_imp_comm.1 (ite_eq_right ·) ((H.lobes.2 kind hk s hs).trans_ne one_ne_zero) c hp.1
  --> tail : strip_cloud kind s c strip_last ≤ |strip_lobe kind s c 0 strip_last|
  --> all : ∀ i < strip_last + 1, ∀ column < strip_columns 0 i, ∀ row < strip_rows 0 (strip_chart_rows (3 * c)) i column, (fun column row => max (strip_cloud_on kind s column row 0) (strip_cloud_on kind s column row 1) ^ min (kind + 1) 2) column row ≤ strip_swell kind s c i ^ min kind 1 * (|strip_lobe kind s c 0 i| + |strip_lobe kind s c 1 i| * (↑(column * row * strip_lens_step 0 ^ 2) / ↑(256 * (i + 1))) ^ 2)
  have pos : 0 ≤ endCloud kind s p := strip_cloud_of_nonneg
  have swell : endCloud kind s p ^ min kind 1 ≤
      strip_swell kind s c (stratum p.re) ^ min kind 1 := by
    obtain _ | k := kind
    --> hk : 0 < 3;  tail : strip_cloud 0 s c strip_last ≤ |strip_lobe 0 s c 0 strip_last|
    --> all : ∀ i < strip_last + 1, ∀ column < strip_columns 0 i, ∀ row < …, (fun column row => max (strip_cloud_on 0 s column row 0) (strip_cloud_on 0 s column row 1) ^ min (0 + 1) 2) column row ≤ strip_swell 0 s c i ^ min 0 1 * (|strip_lobe 0 s c 0 i| + |strip_lobe 0 s c 1 i| * …)
    --> pos : 0 ≤ endCloud 0 s p  ⊢ endCloud 0 s p ^ min 0 1 ≤ strip_swell 0 s c (stratum p.re) ^ min 0 1
    exacts [le_rfl, pow_le_pow_left₀ pos ((H.le_strip_swell hp hs (min_le_left ..)).2 _ nofun) _]
  have swell₀ := (pow_nonneg pos _).trans swell
  --> swell₀ : 0 ≤ strip_swell kind s c (stratum p.re) ^ min kind 1
  obtain far | near := lt_or_ge strip_last (layerOf (1 / 16) p.re)
  --> far : strip_last < layerOf (1 / 16) p.re
  · -- Beyond the edge we use the radial majorant.
    rw [Nat.add_min_add_right, pow_succ]
    --> ⊢ endCloud kind s p ^ min kind 1 * endCloud kind s p ≤ …
    refine mul_le_mul swell ((H.endCloud_le_eval hp hs).trans ?_) pos swell₀
    --> ⊢ (cloudTaper kind s c).eval (1 / 16) p.re ≤ lobed kind s c n p.re
    simp only [lobed, Taper.eval, cloudTaper, lobeTaper, min_eq_right far.le]
    --> ⊢ strip_cloud kind s c strip_last / max 1 (‖p.re‖ / ((↑strip_last + 1) * (1 / 16))) ^ 4 ≤ |strip_lobe kind s c 0 strip_last| / max 1 (‖p.re‖ / ((↑strip_last + 1) * (1 / 16))) ^ 4 + strip_height c ^ 2 * (|strip_lobe kind s c 1 strip_last| / max 1 (‖p.re‖ / ((↑strip_last + 1) * (1 / 16))) ^ 4) * inner ℝ n (‖p.re‖⁻¹ • p.re) ^ 2
    exact le_add_of_le_of_nonneg (by grw [tail]) (by positivity)
  --> near : layerOf (1 / 16) p.re ≤ strip_last
  obtain ⟨i, hi, j, hj, sign, two, mem⟩ := exists_inSquare (H.lenses 0 H.lobes.1) hp.2
  --> i : ℕ;  hi : i < strip_columns 0 (layerOf (1 / 16) p.re);  j : ℕ
  --> hj : j < strip_rows 0 (strip_chart_rows (3 * c)) (layerOf (1 / 16) p.re) i;  sign : ℕ;  two : sign < 2
  --> mem : InSquare 0 i j sign p.length
  simp only [lobed, Taper.eval, lobeTaper, stratum, min_eq_left near, one_pow, div_one,
    max_eq_left (div_le_one_of_le₀ ((layerOf_le (by simp)).1 near).le (by positivity))] at swell₀ ⊢
  --> swell₀ : 0 ≤ strip_swell kind s c (layerOf (1 / 16) p.re) ^ min kind 1
  --> ⊢ … ≤ strip_swell kind s c (layerOf (1 / 16) p.re) ^ min kind 1 * (|strip_lobe kind s c 0 (layerOf (1 / 16) p.re)| + strip_height c ^ 2 * |strip_lobe kind s c 1 (layerOf (1 / 16) p.re)| * inner ℝ n (‖p.re‖⁻¹ • p.re) ^ 2)
  refine (pow_le_pow_left₀ pos
    ((H.endCloud_le_square p.length_sq.symm mem).trans (by interval_cases sign <;> simp)) _).trans
    ((all _ (Nat.lt_succ_of_le near) i hi j hj).trans ?_)
  --> ⊢ … * (… + … * (↑(i * j * strip_lens_step 0 ^ 2) / ↑(256 * (layerOf (1 / 16) p.re + 1))) ^ 2) ≤ strip_swell kind s c (layerOf (1 / 16) p.re) ^ min kind 1 * (|strip_lobe kind s c 0 (layerOf (1 / 16) p.re)| + strip_height c ^ 2 * |strip_lobe kind s c 1 (layerOf (1 / 16) p.re)| * inner ℝ n (‖p.re‖⁻¹ • p.re) ^ 2)
  rw [mul_comm (strip_height c ^ 2), mul_assoc |_|, ← sq_abs (inner ..), ← mul_pow]
  --> ⊢ … ≤ … * (… + … * (strip_height c * |inner ℝ n (‖p.re‖⁻¹ • p.re)|) ^ 2)
  gcongr
  -- The two parts of the length have the same product as those of the point.
  --> ⊢ ↑(i * j * strip_lens_step 0 ^ 2) / … ≤ strip_height c * |inner ℝ n (‖p.re‖⁻¹ • p.re)|
  have e : p.length.re * p.length.im = ‖p.re‖ * (‖p.im‖ * inner ℝ n (‖p.re‖⁻¹ • p.re)) := by
    have e := congrArg Complex.im (p.length_sq.trans p.dot_self)
    --> e : (p.length ^ 2).im = { re := ‖p.re‖ ^ 2 - ‖p.im‖ ^ 2, im := 2 * inner ℝ p.re p.im }.im
    rw [← real_inner_smul_left, hn, ← real_inner_smul_right, ← NormedSpace.normalize,
      NormedSpace.norm_smul_normalize, real_inner_comm]
    --> ⊢ p.length.re * p.length.im = inner ℝ p.re p.im
    rw [sq p.length, Complex.mul_im] at e
    --> e : p.length.re * p.length.im + p.length.im * p.length.re = …
    linarith
  have le := mul_le_mul mem.1.1 mem.2.1 (by unfold strip_side; positivity) p.re_length_nonneg
  --> le : ↑i * strip_side 0 * (↑j * strip_side 0) ≤ p.length.re * ((-1) ^ sign * p.length.im)
  rw [mul_left_comm p.length.re, e] at le
  --> le : ↑i * strip_side 0 * (↑j * strip_side 0) ≤ (-1) ^ sign * (‖p.re‖ * (‖p.im‖ * inner ℝ n (‖p.re‖⁻¹ • p.re)))
  grw [le_abs_self ((-1 : ℝ) ^ sign * _)] at le
  --> le : ↑i * strip_side 0 * (↑j * strip_side 0) ≤ |(-1) ^ sign * (‖p.re‖ * (‖p.im‖ * inner ℝ n (‖p.re‖⁻¹ • p.re)))|
  simp only [abs_mul, abs_neg_one_pow, abs_norm, strip_side] at le
  --> le : ↑i * (↑(strip_lens_step 0) / 64) * (↑j * (↑(strip_lens_step 0) / 64)) ≤ 1 * (‖p.re‖ * (‖p.im‖ * |inner ℝ n (‖p.re‖⁻¹ • p.re)|))
  generalize inner ℝ n _ = q at *
  --> q : ℝ;  e : p.length.re * p.length.im = ‖p.re‖ * (‖p.im‖ * q)
  --> le : ↑i * (↑(strip_lens_step 0) / 64) * (↑j * (↑(strip_lens_step 0) / 64)) ≤ 1 * (‖p.re‖ * (‖p.im‖ * |q|))
  --> ⊢ ↑(i * j * strip_lens_step 0 ^ 2) / ↑(256 * (layerOf (1 / 16) p.re + 1)) ≤ strip_height c * |q|
  grw [(mem_layerOf (h := 1 / 16) (by simp) p.re).2.le, hp.2] at le
  --> le : … ≤ 1 * ((↑(layerOf (1 / 16) p.re) + 1) * (1 / 16) * (strip_height c * |q|))
  rw [div_le_iff₀ (by positivity)]
  --> ⊢ ↑(i * j * strip_lens_step 0 ^ 2) ≤ strip_height c * |q| * ↑(256 * (layerOf (1 / 16) p.re + 1))
  push_cast; /-> ⊢ ↑i * ↑j * ↑(strip_lens_step 0) ^ 2 ≤ strip_height c * |q| * (256 * (↑(layerOf (1 / 16) p.re) + 1)) -/ linarith

/-! ### Integrals -/

omit hs in
/-- The checker's `strip_trace` bounds the density times the integral. We use spheroidal
coordinates, which are the two parts of the complex length. -/
theorem integralLe_excess (power s : ℕ) :
    IntegralLe (fun t => strip_excess power s (evenValue s (ofSpace t - p)))
      (strip_trace power s c / ν) := by
  obtain ⟨ω, hω, dir⟩ := exists_unit_smul p.im
  --> ω : Space;  hω : ‖ω‖ = 1;  dir : ‖p.im‖ • ω = p.im
  have step := H.lenses 0 H.lobes.1
  --> step : 0 < strip_lens_step 0
  have side : 0 < strip_side 0 := by unfold strip_side; /-> ⊢ 0 < ↑(strip_lens_step 0) / 64 -/ positivity
  have edge : 0 < strip_edge := by unfold strip_edge; positivity
  have hy := hp.2.trans (le_rows_mul_side step _)
  --> hy : ‖p.im‖ ≤ (↑((strip_chart_rows (3 * c) - 1) / strip_lens_step 0) + 1) * strip_side 0
  have pos (x) : 0 ≤ strip_excess power s x :=
    ite_nonneg (sub_nonneg.2 (strip_cosh_eq ▸ one_le_cosh _)) (abs_nonneg x)
  have tail := (integralLe_inv_pow_four edge).const_mul
    (pos (if s < 2 then strip_top (3 * c + s) 2 strip_last else strip_cloud 0 0 c strip_last))
  --> tail : IntegralLe (fun x => strip_excess power s (if s < 2 then strip_top (3 * c + s) 2 strip_last else strip_cloud 0 0 c strip_last) * (Set.Ici strip_edge).indicator (fun r => (strip_edge / r) ^ 4) ‖x‖) (strip_excess power s (if s < 2 then strip_top (3 * c + s) 2 strip_last else strip_cloud 0 0 c strip_last) * (4 * π * strip_edge ^ 3))
  refine (((tail.of_cells
    (g := fun t => strip_excess power s (evenValue s (ofSpace (t + p.re) - p)))
    (edge := (· * strip_side 0)) (N := strip_columns 0 strip_last) hω (by simp)
    (fun i => ⟨by positivity, by gcongr; simp⟩) ⟨norm_nonneg _, hy⟩
    (fun _ => mul_nonneg (pos _) (Set.indicator_nonneg (fun _ _ => by positivity) _))
    (fun i _ k _ => pos (strip_rise k s i)) (fun t x m ht hx => ?_)
    fun t x m ht i _ k _ hx hm => ?_).comp_sub p.re).of_le (by simp)).mono (le_of_eq ?_)
  --> t : Space;  x m : ℝ;  ht : HasCoords ω ‖p.im‖ t x m
  --> hx : ↑(strip_columns 0 strip_last) * strip_side 0 ≤ x
  --> ⊢ strip_excess power s (evenValue s (ofSpace (t + p.re) - p)) ≤ strip_excess power s (if s < 2 then strip_top (3 * c + s) 2 strip_last else strip_cloud 0 0 c strip_last) * (Set.Ici strip_edge).indicator (fun r => (strip_edge / r) ^ 4) ‖t‖
  · -- Beyond the edge, the value falls like `1 / r ^ 4`.
    have far : x ≤ ‖t‖ := le_of_sq_le_sq
      (by nlinarith [ht.norm_sq, pow_le_one₀ (n := 2) ht.mem.1 ht.mem.2, sq_nonneg ‖p.im‖])
      (norm_nonneg t)
    have columns := le_rows_mul_side step (4 * (strip_last + 1) + 1)
    --> columns : ↑(4 * (strip_last + 1) + 1) / 64 ≤ (↑((4 * (strip_last + 1) + 1 - 1) / strip_lens_step 0) + 1) * strip_side 0
    replace far : strip_edge ≤ ‖t‖ := by push_cast [strip_columns, strip_edge] at *; linarith
    have one := (one_le_div edge).2 far
    --> one : 1 ≤ ‖t‖ / strip_edge
    have last := (le_layerOf (h := 1 / 16) (n := strip_last) (by simp)).2
      (le_trans (by simp [strip_edge]) far)
    --> last : strip_last ≤ layerOf (1 / 16) t
    have hq := hp.ofSpace_sub (t + p.re)
    --> hq : AtHeight c (ofSpace (t + p.re) - p)
    rw [Set.indicator_of_mem (Set.mem_Ici.2 far), ← inv_div, inv_pow]
    --> ⊢ … ≤ … * ((‖t‖ / strip_edge) ^ 4)⁻¹
    refine strip_excess_le (one_le_pow₀ one) ?_
    --> ⊢ evenValue s (ofSpace (t + p.re) - p) ≤ … / (‖t‖ / strip_edge) ^ 4
    unfold evenValue
    --> ⊢ (if s < 2 then |(complexPhase s (ofSpace (t + p.re) - p)).im| else (endCloud 0 0 (ofSpace (t + p.re) - p) + endCloud 0 0 (star (ofSpace (t + p.re) - p))) / 2) ≤ …
    split_ifs with hs
    --> hs : s < 2
    --> ⊢ |(complexPhase s (ofSpace (t + p.re) - p)).im| ≤ strip_top (3 * c + s) 2 strip_last / (‖t‖ / strip_edge) ^ 4
    · simpa [-one_div, last, one, extent] using (H.phase hq hs 2).tail
    --> hs : ¬s < 2  ⊢ … ≤ strip_cloud 0 0 c strip_last / (‖t‖ / strip_edge) ^ 4
    · grw [H.endCloud_le_eval hq two_pos, H.endCloud_le_eval hq.star two_pos]
      --> ⊢ ((cloudTaper 0 0 c).eval (1 / 16) (ofSpace (t + p.re) - p).re + (cloudTaper 0 0 c).eval (1 / 16) (star (ofSpace (t + p.re) - p)).re) / 2 ≤ …
      simp [-one_div, Taper.eval, cloudTaper, ← strip_edge.eq_1, last, one]
  --> t : Space;  x m : ℝ;  ht : HasCoords ω ‖p.im‖ t x m;  i : ℕ;  x✝¹ : i < strip_columns 0 strip_last
  --> k : ℕ;  x✝ : k ≤ (strip_chart_rows (3 * c) - 1) / strip_lens_step 0
  --> hx : x ∈ Set.Icc (↑i * strip_side 0) (↑(i + 1) * strip_side 0)
  --> hm : m ∈ bin (↑((strip_chart_rows (3 * c) - 1) / strip_lens_step 0) + 1)⁻¹ k
  --> ⊢ strip_excess power s (evenValue s (ofSpace (t + p.re) - p)) ≤ strip_excess power s (strip_rise k s i)
  · -- Within it, the length is `x ± i ‖Im p‖ m`.
    obtain ⟨y, size, e⟩ : ∃ y, |y| = m ∧ inner ℝ t ω = -(x * y) :=
      (eq_or_eq_neg_of_abs_eq ht.abs_inner).elim (fun h => ⟨-m, by simp [ht.mem.1, h]⟩)
        (⟨m, abs_of_nonneg ht.mem.1, ·⟩)
    refine (strip_excess_le le_rfl ((H.evenValue_le_rise (z := ⟨x, ‖p.im‖ * y⟩) ?_
      (by simpa using hx) ?_).trans (div_one _).ge)).trans (div_one _).le
    --> ⊢ (ofSpace (t + p.re) - p).dot (ofSpace (t + p.re) - p) = { re := x, im := ‖p.im‖ * y } ^ 2
    · have e' : inner ℝ t p.im = ‖p.im‖ * inner ℝ t ω := by rw [← inner_smul_right, dir]
      apply Complex.ext <;>
        simp [ComplexPoint.dot_self, e, e', ht.norm_sq, ← size, sq (M := ℂ)] <;> ring
    --> ⊢ |{ re := x, im := ‖p.im‖ * y }.im| ≤ (↑k + 1) * strip_side 0
    · dsimp only
      --> ⊢ |‖p.im‖ * y| ≤ (↑k + 1) * strip_side 0
      grw [abs_mul, abs_norm, hy, size, hm.2]
      --> ⊢ (↑((strip_chart_rows (3 * c) - 1) / strip_lens_step 0) + 1) * strip_side 0 * ((↑k + 1) * (↑((strip_chart_rows (3 * c) - 1) / strip_lens_step 0) + 1)⁻¹) ≤ (↑k + 1) * strip_side 0
      exact le_of_eq (by field)
  · rw [sum_comm]
    simp only [strip_trace, strip_density_eq, mul_div_cancel_left₀ _ ν_pos.ne', cellSize,
      strip_row_sum, mul_sum, Nat.cast_add_one, add_left_inj]
    exact sum_congr rfl fun _ _ => sum_congr rfl fun _ _ => by ring

theorem integralLe_cosh (power : ℕ) :
    IntegralLe (fun t => cosh (2 ^ power * (complexPhase s (ofSpace t - p)).im) - 1)
      (strip_trace power s c / ν) :=
  (H.integralLe_excess hp power s).of_le (by simp [strip_excess, evenValue, hs, strip_cosh_eq])

/-- The density times the integral of `exp (w Im J) - 1`, about a complex end. -/
theorem integral_bias_le (power : ℕ) (hw : |w| = 2 ^ power) :
    ν * ∫ t, bias (complexPhase s) w p t ≤ strip_trace power s c :=
  (le_div_iff₀' ν_pos).1 <| (continues_complexPhase s).integral_bias_le
    (fun q hq => (H.integralLe_cosh ⟨hp.1, hq⟩ hs power).of_le fun t => by simp [← hw]) hp.2

omit hs in
/-- The weighted norm of a dressed hole. -/
theorem outerNormLe_weighted :
    OuterNormLe volume (weighted (complexPhase 0) dressedHole p) √(strip_trace 0 2 c) := by
  have hi := (((cloudTaper 0 0 c).integralLe (h := 1 / 16) (by simp)).comp_sub p.re).of_le
      (g := fun t => endCloud 0 0 (ofSpace t - p))
      (fun t => by simpa using H.endCloud_le_eval (hp.ofSpace_sub t) two_pos)
    |>.integrable (by
        --> ⊢ Measurable fun t => endCloud 0 0 (ofSpace t - p)
        have := (continues_complexPhase 0).differentiable.continuous
        --> this : Continuous (complexPhase 0)
        have : Continuous dressedHole := (ComplexPoint.differentiable_comp_length
          differentiable_holeProfile holeProfile_neg).continuous
        simp only [endCloud, strip_cloud_of, ite_true]
        --> ⊢ Measurable fun t => ‖dressedHole (ofSpace t - p)‖ ^ 2 * rexp (complexPhase 0 (ofSpace t - p)).im
        exact Continuous.measurable (by fun_prop))
      fun _ => strip_cloud_of_nonneg
  --> hi : Integrable (fun t => endCloud 0 0 (ofSpace t - p)) volume
  refine .of_sq_le (hi.const_mul ν) (weighted_sq · |>.le) ?_
  --> ⊢ ∫ (r : Space), ν * endCloud 0 0 (ofSpace r - p) ∂volume ≤ strip_trace 0 2 c
  rw [integral_const_mul, ← le_div_iff₀' ν_pos]
  --> ⊢ ∫ (a : Space), endCloud 0 0 (ofSpace a - p) ∂volume ≤ strip_trace 0 2 c / ν
  refine ((H.integralLe_excess hp 0 2).of_le fun t => le_trans ?_ (le_abs_self _)).of_mirror
    (z := p.re + p.re) hi
  --> t : Space
  --> ⊢ (endCloud 0 0 (ofSpace t - p) + endCloud 0 0 (ofSpace (p.re + p.re - t) - p)) / 2 ≤ evenValue 2 (ofSpace t - p)
  rw [ofSpace_mirror_sub, ← neg_sub _ (star p)]
  --> ⊢ (endCloud 0 0 (ofSpace t - p) + endCloud 0 0 (-(ofSpace t - star p))) / 2 ≤ evenValue 2 (ofSpace t - p)
  simp only [evenValue, endCloud, dressedHole, ← charted_succ, ComplexPoint.length_neg, star_sub,
    star_ofSpace]
  rfl

end EndChecks

end Jellium.Sharp

end

end Jellium.Upper.Sharp.Strip.Traces

section Jellium.Upper.Sharp.Strip.Overlaps

/-!
# Integrals about two complex ends

We bound how much one end disturbs the hole of another, and how much two ends magnify the sea
together. Only their heights and their *link* enter: the real distance, and its angle with the
imaginary parts. In polar coordinates about the first end, we integrate its lobes exactly, and take
the largest field of the second end on each cell.

A *cell* is a *zone* of radii times a *band* of angles. The numerics are in `Pairs.py`.

## Main statements

* `LinkChecks.linked` finds the link of two ends.
* `LinkChecks.sees` bounds the disturbance of a hole.
* `LinkChecks.integral_le_burden` bounds the logarithm of a dipole's determinant.
-/

open MeasureTheory Real Finset Numerics Jellium.Math Jellium.Kick Jellium.Growth
open scoped Shortcuts

noncomputable section

namespace Jellium.Sharp

/-- The assertions of `Pairs.py`, and those that it imports. -/
structure LinkChecks : Prop extends EndChecks where
  zones : strip_border 0 = 0 ∧ strip_last < strip_border strip_zones ∧ 0 < strip_bands ∧
    0 < strip_slants
  links : ∀ n < strip_last_square + 1, strip_zone_below n < strip_zones ∧
    strip_border (strip_zone_below n) ≤ strip_last ∧ strip_border (strip_zone_below n) ^ 2 ≤ 16 * n

/-- The squared cosine between the imaginary part of `p` and the real part of `r` is at most `w`. -/
def Slants (p r : ComplexPoint) (w : ℝ) : Prop :=
  inner ℝ p.im r.re ^ 2 ≤ w * ‖p.im‖ ^ 2 * ‖r.re‖ ^ 2

/-- The two ends have these heights, and the link `n`. -/
structure Linked (c c' n : ℕ) (p q : ComplexPoint) : Prop where
  left : AtHeight c p
  right : AtHeight c' q
  zone : n / (strip_slants + 1) < strip_zones
  far : strip_border (n / (strip_slants + 1)) ≤ stratum (p - q).re
  slants : Slants p (p - q) ((n % (strip_slants + 1) : ℕ) / strip_slants)
  slants' : Slants q (p - q) ((n % (strip_slants + 1) : ℕ) / strip_slants)

/-- The vector lies in zone `k`. -/
def InZone (k : ℕ) (x : Space) : Prop :=
  strip_border k ≤ stratum x ∧ stratum x < strip_border (k + 1)

variable {c c' s t kind n i j k : ℕ} {p q : ComplexPoint} {r x : Space} {a b : ℝ}

theorem slants_of_le (h : 1 ≤ a) : Slants p q a := by
  grw [Slants, ← h, one_mul, ← mul_pow, ← abs_real_inner_le_norm, sq_abs]

theorem Linked.symm : Linked c c' n p q → Linked c' c n q p := by
  have e : (q - p).re = -(p - q).re := by simp
  rintro ⟨⟩
  --> left✝ : AtHeight c p;  right✝ : AtHeight c' q;  zone✝ : n / (strip_slants + 1) < strip_zones
  --> far✝ : strip_border (n / (strip_slants + 1)) ≤ stratum (p - q).re
  --> slants✝ : Slants p (p - q) (↑(n % (strip_slants + 1)) / ↑strip_slants)
  --> slants'✝ : Slants q (p - q) (↑(n % (strip_slants + 1)) / ↑strip_slants)
  constructor <;> simp_all only [Slants, stratum, layerOf, norm_neg, inner_neg_right, neg_sq]

theorem Linked.star (h : Linked c c' n p q) : Linked c c' n (star p) (star q) :=
  ⟨h.left.star, h.right.star, h.zone, by simpa using h.far, by simpa [Slants] using h.slants,
    by simpa [Slants] using h.slants'⟩

theorem layerOf_triangle {x y z : Space} (h : ‖x‖ ≤ ‖y‖ + ‖z‖) :
    layerOf (1 / 16) x ≤ layerOf (1 / 16) y + layerOf (1 / 16) z + 1 :=
  have pos : (0 : ℝ) < 1 / 16 := by simp
  (layerOf_le pos).2 (by push_cast; /-> ⊢ ‖x‖ < (↑(layerOf (1 / 16) y) + ↑(layerOf (1 / 16) z) + 1 + 1) * (1 / 16) -/ linarith [(mem_layerOf pos y).2, (mem_layerOf pos z).2])

theorem abs_exp_sub_one_le_of_le (h : |a| ≤ b) : |exp a - 1| ≤ exp b - 1 :=
  abs_le.2 ⟨by linarith [add_one_le_exp a, add_one_le_exp b, neg_abs_le a], by grw [le_of_abs_le h]⟩

/-! ### Cells -/

/-- The radii of a zone, of which the last has no outer one. -/
theorem InZone.radii (h : InZone k x) :
    strip_border k ≤ (strip_last : ℝ) ∧ strip_border k ≤ 16 * ‖x‖ ∧
    (strip_border (k + 1) ≤ (strip_last : ℝ) → 16 * ‖x‖ ≤ strip_border (k + 1)) := by
  have mem := mem_layerOf (h := 1 / 16) (by simp) x
  --> mem : ‖x‖ ∈ Set.Ico (↑(layerOf (1 / 16) x) * (1 / 16)) ((↑(layerOf (1 / 16) x) + 1) * (1 / 16))
  rw [InZone, stratum, ← Nat.add_one_le_iff] at h
  --> h : strip_border k ≤ min (layerOf (1 / 16) x) strip_last ∧ min (layerOf (1 / 16) x) strip_last + 1 ≤ strip_border (k + 1)
  rify at h
  --> h : ↑(strip_border k) ≤ min ↑(layerOf (1 / 16) x) ↑strip_last ∧ min ↑(layerOf (1 / 16) x) ↑strip_last + 1 ≤ ↑(strip_border (k + 1))
  grind

theorem natCast_sub_eq_max (m n : ℕ) : ((m - n : ℕ) : ℝ) = max (m - n : ℝ) 0 := by
  obtain h | h := le_total m n <;> simp [h]

/-- The bands cover the sphere. -/
theorem exists_band (pos : 0 < strip_bands) (h : a ∈ Set.Icc (-1) 1) :
    ∃ i < strip_bands, a ∈ Set.Icc (strip_cosine (i + 1)) (strip_cosine i) := by
  have key (n) (le : strip_cosine (n + 1) ≤ a) :
      ∃ i < n + 1, a ∈ Set.Icc (strip_cosine (i + 1)) (strip_cosine i) := by
    induction n
    --> le : strip_cosine (0 + 1) ≤ a  ⊢ ∃ i < 0 + 1, a ∈ Set.Icc (strip_cosine (i + 1)) (strip_cosine i)
    exacts [⟨0, one_pos, le, by simpa [strip_cosine] using h.2⟩, by grind]
  obtain ⟨n, e⟩ := Nat.exists_add_one_eq.2 pos
  --> n : ℕ;  e : n + 1 = strip_bands
  exact e ▸ key n (by grw [e, strip_cosine, div_self (by positivity), ← h.1]; /-> ⊢ 1 - 2 * 1 ^ 2 ≤ -1 -/ norm_num)

/-- The layers about the second end that a cell can meet, by the law of cosines. -/
theorem stratum_mem_cell (pos : 0 < strip_bands) (hr : InZone k r) (hx : InZone j x)
    (e : inner ℝ x r = ‖x‖ * ‖r‖ * a) (ha : a ∈ Set.Icc (strip_cosine (i + 1)) (strip_cosine i)) :
    stratum (x - r) ∈ Set.Icc (strip_nearest k j i) (strip_farthest k j i) := by
  have law : (16 * ‖x - r‖) ^ 2 =
      |16 * ‖x‖ - 16 * ‖r‖| ^ 2 + 4 * (16 * ‖x‖) * (16 * ‖r‖) * ((1 - a) / 2) := by
    rw [mul_pow, norm_sub_sq_real, e, sq_abs]; /-> ⊢ 16 ^ 2 * (‖x‖ ^ 2 - 2 * (‖x‖ * ‖r‖ * a) + ‖r‖ ^ 2) = (16 * ‖x‖ - 16 * ‖r‖) ^ 2 + … -/ ring
  obtain ⟨R, X⟩ := And.intro hr.radii hx.radii
  --> R : ↑(strip_border k) ≤ ↑strip_last ∧ ↑(strip_border k) ≤ 16 * ‖r‖ ∧ (↑(strip_border (k + 1)) ≤ ↑strip_last → 16 * ‖r‖ ≤ ↑(strip_border (k + 1)))
  --> X : ↑(strip_border j) ≤ ↑strip_last ∧ ↑(strip_border j) ≤ 16 * ‖x‖ ∧ (↑(strip_border (j + 1)) ≤ ↑strip_last → 16 * ‖x‖ ≤ ↑(strip_border (j + 1)))
  simp only [strip_cosine, Set.mem_Icc, div_pow, Nat.cast_add_one] at ha
  --> ha : 1 - 2 * ((↑i + 1) ^ 2 / ↑strip_bands ^ 2) ≤ a ∧ a ≤ 1 - 2 * (↑i ^ 2 / ↑strip_bands ^ 2)
  simp only [strip_nearest, strip_farthest, strip_root_eq]
  refine ⟨min_le_min_right _ ((le_layerOf (by simp)).2 ?_), ?_⟩
  --> ⊢ ↑(max (strip_border j - strip_border (k + 1)) (strip_border k - strip_border (j + 1)) ^ 2 + 4 * strip_border j * strip_border k * i ^ 2 / strip_bands ^ 2).sqrt * (1 / 16) ≤ ‖x - r‖
  · grw [mul_one_div, div_le_iff₀' (by simp), nat_sqrt_le_real_sqrt, sqrt_le_left (by positivity),
      law, Nat.cast_add, Nat.cast_div_le, Nat.cast_pow]
    --> ⊢ ↑(max … …) ^ 2 + ↑(4 * strip_border j * strip_border k * i ^ 2) / ↑(strip_bands ^ 2) ≤ |16 * ‖x‖ - 16 * ‖r‖| ^ 2 + 4 * (16 * ‖x‖) * (16 * ‖r‖) * ((1 - a) / 2)
    refine add_le_add (pow_le_pow_left₀ (by positivity) ?_ 2) ?_ <;> push_cast [natCast_sub_eq_max]
    --> ⊢ max (max (↑(strip_border j) - ↑(strip_border (k + 1))) 0) (max (↑(strip_border k) - ↑(strip_border (j + 1))) 0) ≤ |16 * ‖x‖ - 16 * ‖r‖|
    · clear law e ha; grind
    --> ⊢ 4 * ↑(strip_border j) * ↑(strip_border k) * ↑i ^ 2 / ↑strip_bands ^ 2 ≤ …
    · rw [mul_div_assoc]; /-> ⊢ … * (↑i ^ 2 / ↑strip_bands ^ 2) ≤ … -/ gcongr _ * ?_ * ?_ * ?_ <;> linarith
  --> ⊢ stratum (x - r) ≤ if strip_last < max (strip_border (j + 1)) (strip_border (k + 1)) then strip_last else (max (strip_border (j + 1) - strip_border k) (strip_border (k + 1) - strip_border j) ^ 2 + 4 * strip_border (j + 1) * strip_border (k + 1) * (i + 1) ^ 2 / strip_bands ^ 2).sqrt
  split_ifs with h
  --> h : strip_last < max (strip_border (j + 1)) (strip_border (k + 1))  ⊢ stratum (x - r) ≤ strip_last
  · exact min_le_right ..
  -- Both zones are bounded.
  --> h : ¬strip_last < max (strip_border (j + 1)) (strip_border (k + 1))  ⊢ stratum (x - r) ≤ …
  obtain ⟨R', X'⟩ := And.intro (R.2.2 (mod_cast by omega)) (X.2.2 (mod_cast by omega))
  --> R' : 16 * ‖r‖ ≤ ↑(strip_border (k + 1));  X' : 16 * ‖x‖ ≤ ↑(strip_border (j + 1))
  refine min_le_of_left_le (Nat.le_sqrt'.2 ?_)
  --> ⊢ layerOf (1 / 16) (x - r) ^ 2 ≤ … + …
  rw [← Nat.mul_add_div (by positivity), Nat.le_div_iff_mul_le (by positivity),
    ← Nat.cast_le (α := ℝ)]
  --> ⊢ ↑(layerOf (1 / 16) (x - r) ^ 2 * strip_bands ^ 2) ≤ ↑(strip_bands ^ 2 * … + …)
  push_cast [natCast_sub_eq_max]
  --> ⊢ ↑(layerOf (1 / 16) (x - r)) ^ 2 * ↑strip_bands ^ 2 ≤ ↑strip_bands ^ 2 * max (max (↑(strip_border (j + 1)) - ↑(strip_border k)) 0) (max (↑(strip_border (k + 1)) - ↑(strip_border j)) 0) ^ 2 + 4 * ↑(strip_border (j + 1)) * ↑(strip_border (k + 1)) * (↑i + 1) ^ 2
  grw [show layerOf (1 / 16) (x - r) ≤ 16 * ‖x - r‖ by
      linarith [(mem_layerOf (h := 1 / 16) (by simp) (x - r)).1],
    law, add_mul, mul_comm (_ ^ 2), show (1 - a) / 2 ≤ (i + 1) ^ 2 / strip_bands ^ 2 by linarith,
    mul_assoc _ (_ / _), div_mul_cancel₀ _ (by positivity)]
  --> ⊢ ↑strip_bands ^ 2 * |16 * ‖x‖ - 16 * ‖r‖| ^ 2 + 4 * (16 * ‖x‖) * (16 * ‖r‖) * (↑i + 1) ^ 2 ≤ …
  gcongr
  --> ⊢ |16 * ‖x‖ - 16 * ‖r‖| ≤ …
  clear law e ha; grind

/-! ### The field on a cell -/

/-- If we also know the modulus of a phase, then its sway is largest where its imaginary part is. -/
theorem sway_sub_le {z : ℂ} {top im size : ℝ} (pos : 0 ≤ a) (low : a - z.re ≤ b) (high : z.re ≤ top)
    (hi : |z.im| ≤ im) (hs : ‖z‖ ≤ size) :
    sway (z - a) ^ 2 ≤
      max 0 (max (min top √|size ^ 2 - im ^ 2| - a) b) ^ 2 + (2 * sinh (im / 2)) ^ 2 := by
  have excess : swelling z ^ 2 - |z.im| ^ 2 ≤ (2 * sinh (im / 2)) ^ 2 - im ^ 2 := by
    have := sinh_sub_id_strictMono.monotone (show |z.im| / 2 ≤ im / 2 by linarith)
    --> this : sinh (|z.im| / 2) - |z.im| / 2 ≤ sinh (im / 2) - im / 2
    have := self_le_sinh_iff.2 (show 0 ≤ |z.im| / 2 by positivity)
    --> this : |z.im| / 2 ≤ sinh (|z.im| / 2)
    rw [sq_sub_sq, sq_sub_sq, swelling]
    --> ⊢ (2 * sinh (|z.im| / 2) + |z.im|) * (2 * sinh (|z.im| / 2) - |z.im|) ≤ (2 * sinh (im / 2) + im) * (2 * sinh (im / 2) - im)
    apply mul_le_mul <;> linarith [abs_nonneg z.im]
  have circle : z.re ^ 2 + |z.im| ^ 2 ≤ √|size ^ 2 - im ^ 2| ^ 2 + im ^ 2 := by
    grw [sq_sqrt (abs_nonneg _), ← le_abs_self (_ - _), ← hs, sq_abs]
    --> ⊢ z.re ^ 2 + z.im ^ 2 ≤ ‖z‖ ^ 2 - im ^ 2 + im ^ 2
    linarith [z.sq_norm_sub_sq_re]
  have root := sqrt_nonneg |size ^ 2 - im ^ 2|
  --> root : 0 ≤ √|size ^ 2 - im ^ 2|
  generalize √|size ^ 2 - im ^ 2| = x at *
  --> x : ℝ;  circle : z.re ^ 2 + |z.im| ^ 2 ≤ x ^ 2 + im ^ 2;  root : 0 ≤ x
  --> ⊢ sway (z - ↑a) ^ 2 ≤ max 0 (max (min top x - a) b) ^ 2 + (2 * sinh (im / 2)) ^ 2
  obtain ⟨zero, crest, -⟩ :=
    (max_le_iff.1 (le_refl (max 0 (max (min top x - a) b)))).imp_right max_le_iff.1
  --> zero : 0 ≤ max 0 (max (min top x - a) b);  crest : min top x - a ≤ max 0 (max (min top x - a) b)
  replace low : a - z.re ≤ max 0 (max (min top x - a) b) := by simp only [le_max_iff, low, or_true]
  generalize max (0 : ℝ) _ = m at *
  --> m : ℝ;  zero : 0 ≤ m;  crest : min top x - a ≤ m;  low : a - z.re ≤ m
  --> ⊢ sway (z - ↑a) ^ 2 ≤ m ^ 2 + (2 * sinh (im / 2)) ^ 2
  rw [sway_sq, show swelling (z - a) = swelling z by simp [swelling], z.sub_re, Complex.ofReal_re]
  -- Beyond the crest, the circle takes more from the imaginary part than the real one gains.
  --> ⊢ (z.re - a) ^ 2 + swelling z ^ 2 ≤ m ^ 2 + (2 * sinh (im / 2)) ^ 2
  obtain le | lt := le_or_gt (z.re - a) m
  --> le : z.re - a ≤ m
  · linarith [sq_le_sq' (by linarith) le, pow_le_pow_left₀ (abs_nonneg _) hi 2]
  --> lt : m < z.re - a
  have : x ≤ m + a := (min_le_iff.1 (sub_le_iff_le_add.1 crest)).resolve_left (by linarith)
  linarith [pow_le_pow_left₀ root this 2, mul_le_mul_of_nonneg_left lt.le pos]

theorem strip_field_nonneg : 0 ≤ strip_field kind t c k i j := by unfold strip_field; /-> ⊢ 0 ≤ have n := 3 * c + t; have level := |strip_level t k|; if kind = 0 then max 0 (max (strip_crest n i - level) (level + strip_sag (strip_last - i) n - strip_beyond n 0 j)) ^ 2 + strip_swell 0 t c i ^ 2 else |strip_swell kind t c i| -/ positivity

/-- What a cloud sees of the phase `t` of an end, whose distance is in zone `k`. -/
def endField (kind t c k : ℕ) (p : ComplexPoint) : ℝ :=
  if kind = 0 then
    sway (complexPhase t p - |strip_level t k|) ^ 2 else strip_swell kind t c (stratum p.re)

namespace LinkChecks

variable (H : LinkChecks)
include H

/-- **The link of the checker applies.** -/
theorem linked {square slant : ℕ} (hp : AtHeight c p) (hq : AtHeight c' q)
    (far : square / 16 ≤ ‖(p - q).re‖ ^ 2) (h : Slants p (p - q) (slant / 16))
    (h' : Slants q (p - q) (slant / 16)) : Linked c c' (strip_link square slant) p q := by
  obtain ⟨zone, last, le⟩ := H.links _ (Nat.lt_succ_of_le (min_le_right square _))
  --> zone : strip_zone_below (min square strip_last_square) < strip_zones
  --> last : strip_border (strip_zone_below (min square strip_last_square)) ≤ strip_last
  --> le : strip_border (strip_zone_below (min square strip_last_square)) ^ 2 ≤ 16 * min square strip_last_square
  have pos := H.zones.2.2.2
  --> pos : 0 < strip_slants
  have round {p r} (h : Slants p r (slant / 16)) :
      Slants p r ((min ((slant * strip_slants + 15) / 16) strip_slants : ℕ) / strip_slants) := by
    refine min_rec' (fun n : ℕ => Slants p r (n / _)) (h.trans ?_)
      (slants_of_le (by simp [pos.ne']))
    --> ⊢ ↑slant / 16 * ‖p.im‖ ^ 2 * ‖r.re‖ ^ 2 ≤ ↑((slant * strip_slants + 15) / 16) / ↑strip_slants * ‖p.im‖ ^ 2 * ‖r.re‖ ^ 2
    gcongr ?_ * _ * _
    --> ⊢ ↑slant / 16 ≤ ↑((slant * strip_slants + 15) / 16) / ↑strip_slants
    rw [div_le_div_iff₀ (by simp) (by positivity)]
    --> ⊢ ↑slant * ↑strip_slants ≤ ↑((slant * strip_slants + 15) / 16) * 16
    exact_mod_cast (by omega)
  have lt (n) : min n strip_slants < strip_slants + 1 := by omega
  refine ⟨hp, hq, ?_, ?_, ?_, ?_⟩ <;> simp only [strip_link, Nat.add_mul_mod_self_right, zero_add,
    Nat.add_mul_div_right _ _ (Nat.add_one_pos _), Nat.div_eq_of_lt (lt _), Nat.mod_eq_of_lt (lt _),
    zone, round h, round h']
  --> ⊢ strip_border (strip_zone_below (min square strip_last_square)) ≤ stratum (p - q).re
  refine le_min ((le_layerOf (by simp)).2 (le_of_sq_le_sq ?_ (norm_nonneg _))) last
  --> ⊢ (↑(strip_border (strip_zone_below (min square strip_last_square))) * (1 / 16)) ^ 2 ≤ ‖(p - q).re‖ ^ 2
  rify at le
  --> le : ↑(strip_border (strip_zone_below (min square strip_last_square))) ^ 2 ≤ 16 * min ↑square ↑strip_last_square
  linarith [min_le_left (square : ℝ) strip_last_square]

theorem exists_inZone (hk : k ≤ strip_zones) (h : strip_border k ≤ stratum x) :
    ∃ j < strip_zones, k ≤ j ∧ InZone j x := by
  induction hk using Nat.decreasingInduction with
  --> h : strip_border strip_zones ≤ stratum x  ⊢ ∃ j < strip_zones, strip_zones ≤ j ∧ InZone j x
  | self => exact absurd (h.trans (min_le_right ..)) H.zones.2.1.not_ge
  | of_succ k hk ih =>
    --> hk : k < strip_zones
    --> ih : strip_border (k + 1) ≤ stratum x → ∃ j < strip_zones, k + 1 ≤ j ∧ InZone j x
    exact (lt_or_ge ..).elim (⟨k, hk, le_rfl, h, ·⟩) fun h => (ih h).imp (by grind)

/-- The field between two layers. -/
theorem endField_le (hp : AtHeight c p) (ht : t < 2) (h : stratum p.re ∈ Set.Icc i j) :
    endField kind t c k p ≤ strip_field kind t c k i j := by
  have near := h.1.trans (min_le_left ..)
  --> near : i ≤ layerOf (1 / 16) p.re
  unfold endField strip_field
  --> ⊢ (if kind = 0 then sway (complexPhase t p - ↑|strip_level t k|) ^ 2 else strip_swell kind t c (stratum p.re)) ≤ have n := 3 * c + t; have level := |strip_level t k|; if kind = 0 then max 0 (max (strip_crest n i - level) (level + strip_sag (strip_last - i) n - strip_beyond n 0 j)) ^ 2 + strip_swell 0 t c i ^ 2 else |strip_swell kind t c i|
  split_ifs with e
  --> e : kind = 0  ⊢ … ≤ have n := 3 * c + t; have level := |strip_level t k|; …
  · have sag := (le_running_max (strip_dip · (3 * c + t)) (strip_sag.eq_1 · _)
      (Nat.sub_le_sub_left h.1 strip_last)).1
    --> sag : strip_dip (strip_last - stratum p.re) (3 * c + t) ≤ strip_sag (strip_last - i) (3 * c + t)
    have low : -(complexPhase t p).re ≤ _ := (H.phase hp ht 1).top
    --> low : -(complexPhase t p).re ≤ strip_top (3 * c + t) 1 (min (layerOf (1 / 16) p.re) strip_last)
    grw [strip_dip, Nat.sub_sub_self (min_le_right ..),
      ← strip_beyond_le (min_le_of_left_le h.2)] at sag
    --> sag : strip_beyond (3 * c + t) 0 j + strip_top (3 * c + t) 1 (min (layerOf (1 / 16) p.re) strip_last) ≤ …
    simp only [strip_swell, ite_true, strip_sinh_eq]
    --> ⊢ … ≤ max 0 (max (strip_crest (3 * c + t) i - |strip_level t k|) (|strip_level t k| + strip_sag (strip_last - i) (3 * c + t) - strip_beyond (3 * c + t) 0 j)) ^ 2 + (2 * sinh (strip_beyond (3 * c + t) 2 i / 2)) ^ 2
    exact sway_sub_le (abs_nonneg _) (by linarith) ((H.phase hp ht 0).beyond near)
      ((H.phase hp ht 2).beyond near) ((H.phase hp ht 3).beyond near)
  --> e : ¬kind = 0
  --> ⊢ strip_swell kind t c (stratum p.re) ≤ have n := 3 * c + t; have level := |strip_level t k|; |strip_swell kind t c i|
  · simp only [strip_swell, e, ite_false]
    --> ⊢ rexp (↑kind * strip_beyond (3 * c + t) 2 (stratum p.re)) - 1 ≤ |rexp (↑kind * strip_beyond (3 * c + t) 2 i) - 1|
    grw [strip_beyond_le (min_le_of_left_le h.1), ← le_abs_self]

/-! ### The integrals -/

/-- **The sum over the cells**, for the axis `ω` and lobes along `n`. -/
theorem integralLe_overlap (n ω : Dir) (e : ‖r‖ • ω.1 = r) (hr : InZone k r) {G : Space → ℝ}
    (hG : ∀ x i j, stratum (x - r) ∈ Set.Icc i j → G x ≤ strip_field kind t c' k i j) :
    IntegralLe (fun x => G x * lobed kind s c n x)
      ((1 - inner ℝ ω.1 n ^ 2) * strip_overlap k kind s t c c' 0 +
        inner ℝ ω.1 n ^ 2 * strip_overlap k kind s t c c' 1) := by
  have pos := H.zones.2.2.1
  --> pos : 0 < strip_bands
  let T (part j : ℕ) : Taper :=
    ⟨strip_last, fun i =>
        if strip_border j ≤ i ∧ i < strip_border (j + 1) then |strip_lobe kind s c part i| else 0,
      fun _ => by positivity⟩
  have cell (part j i p) {α} := @integralLe_mul_lobes ω p α (strip_cosine (i + 1)) (strip_cosine i)
    (1 / 16) (T part j) (by simp)
  --> cell : ∀ (part j i : ℕ) (p : Space) {α : ℝ}, 0 ≤ α → IntegralLe (fun z => (T part j).eval (1 / 16) z * lobes ω p α (strip_cosine (i + 1)) (strip_cosine i) (‖z‖⁻¹ • z)) ((T part j).mass (1 / 16) 0 * ∫ (n : Dir), lobes ω p α (strip_cosine (i + 1)) (strip_cosine i) ↑n ∂𝕊)
  refine ((IntegralLe.sum fun j (_ : j ∈ range strip_zones) =>
    .sum fun i (_ : i ∈ range strip_bands) => ((cell 0 j i 0 zero_le_one).add
      ((cell 1 j i n le_rfl).const_mul (sq_nonneg (strip_height c)))).const_mul
      (@strip_field_nonneg c' t kind (strip_nearest k j i) (strip_farthest k j i) k)).of_le
    fun x => ?_).mono (le_of_eq ?_)
  --> x : Space
  --> ⊢ G x * lobed kind s c (↑n) x ≤ ∑ i ∈ range strip_zones, ∑ i_1 ∈ range strip_bands, strip_field kind t c' k (strip_nearest k i i_1) (strip_farthest k i i_1) * ((T 0 i).eval (1 / 16) x * lobes ω 0 1 (strip_cosine (i_1 + 1)) (strip_cosine i_1) (‖x‖⁻¹ • x) + strip_height c ^ 2 * ((T 1 i).eval (1 / 16) x * lobes ω (↑n) 0 (strip_cosine (i_1 + 1)) (strip_cosine i_1) (‖x‖⁻¹ • x)))
  · -- Each point lies in a cell.
    obtain ⟨j, hj, -, zone⟩ := H.exists_inZone (x := x) (Nat.zero_le _) (by simp [H.zones.1])
    --> j : ℕ;  hj : j < strip_zones;  zone : InZone j x
    have cosine := abs_le.1 ((ω.abs_inner_le (‖x‖⁻¹ • x)).trans
      (show _ ≤ (1 : ℝ) by simpa [norm_smul] using inv_mul_le_one))
    --> cosine : -1 ≤ inner ℝ (‖x‖⁻¹ • x) ↑ω ∧ inner ℝ (‖x‖⁻¹ • x) ↑ω ≤ 1
    rw [real_inner_comm] at cosine
    --> cosine : -1 ≤ inner ℝ (↑ω) (‖x‖⁻¹ • x) ∧ inner ℝ (↑ω) (‖x‖⁻¹ • x) ≤ 1
    obtain ⟨i, hi, band⟩ := exists_band pos cosine
    --> i : ℕ;  hi : i < strip_bands
    --> band : inner ℝ (↑ω) (‖x‖⁻¹ • x) ∈ Set.Icc (strip_cosine (i + 1)) (strip_cosine i)
    grw [← sum_product',
      ← single_le_sum (a := (j, i)) (fun _ _ =>
          mul_nonneg strip_field_nonneg (by simp only [Taper.eval, T, Sharp.lobes]; /-> x✝¹ : ℕ × ℕ;  x✝ : x✝¹ ∈ range strip_zones ×ˢ range strip_bands  ⊢ (long) -/ positivity))
        (by simp [hi, hj])]
    --> ⊢ G x * lobed kind s c (↑n) x ≤ strip_field kind t c' k (strip_nearest k (j, i).1 (j, i).2) (strip_farthest k (j, i).1 (j, i).2) * ((T 0 (j, i).1).eval (1 / 16) x * lobes ω 0 1 (strip_cosine ((j, i).2 + 1)) (strip_cosine (j, i).2) (‖x‖⁻¹ • x) + strip_height c ^ 2 * ((T 1 (j, i).1).eval (1 / 16) x * lobes ω (↑n) 0 (strip_cosine ((j, i).2 + 1)) (strip_cosine (j, i).2) (‖x‖⁻¹ • x)))
    refine mul_le_mul (hG _ _ _ (stratum_mem_cell pos hr zone ?_ band)) ?_ lobed_nonneg
      strip_field_nonneg
    --> ⊢ inner ℝ x r = ‖x‖ * ‖r‖ * inner ℝ (↑ω) (‖x‖⁻¹ • x)
    · rw [mul_assoc, ← real_inner_smul_left, e, ← real_inner_smul_right, ← NormedSpace.normalize,
        NormedSpace.norm_smul_normalize, real_inner_comm]
    --> ⊢ lobed kind s c (↑n) x ≤ … + …
    · simp only [lobed, Taper.eval, lobeTaper, T, Sharp.lobes, band, zone.1, zone.2]
      simp [mul_assoc]
  -- The integral over a cell is the mass of its zone times the share of its band.
  --> ⊢ ∑ i ∈ range strip_zones, ∑ i_1 ∈ range strip_bands, strip_field kind t c' k (strip_nearest k i i_1) (strip_farthest k i i_1) * ((T 0 i).mass (1 / 16) 0 * ∫ (n : Dir), lobes ω 0 1 (strip_cosine (i_1 + 1)) (strip_cosine i_1) ↑n ∂𝕊 + strip_height c ^ 2 * ((T 1 i).mass (1 / 16) 0 * ∫ (n_1 : Dir), lobes ω (↑n) 0 (strip_cosine (i_1 + 1)) (strip_cosine i_1) ↑n_1 ∂𝕊)) = … + …
  have mass (part j) : (T part j).mass (1 / 16) 0 = strip_mass kind s c part j := by
    simp only [Taper.mass, zero_le, ite_true]; /-> ⊢ 4 * π * (1 / 16) ^ 3 * ((↑(T part j).last + 1) ^ 3 * (T part j).value (T part j).last + ∑ x ∈ range ((T part j).last + 1), (↑x + 1) ^ 2 * (T part j).value x) = strip_mass kind s c part j -/ rfl
  simp only [mass, strip_overlap, strip_mean, mul_sum, ← sum_add_distrib]
  refine sum_congr rfl fun j _ => sum_congr rfl fun i hi => ?_
  --> j : ℕ;  x✝ : j ∈ range strip_zones;  i : ℕ;  hi : i ∈ range strip_bands  ⊢ (long)
  have mean (p α) := @integral_lobes ω p α (strip_cosine (i + 1)) (strip_cosine i)
    (by grw [strip_cosine, div_le_one_of_le₀ (Nat.cast_le.2 (mem_range.1 hi)) (by simp)]; /-> p : Space;  α : ℝ  ⊢ -1 ≤ 1 - 2 * 1 ^ 2 -/ norm_num)
    (by unfold strip_cosine; gcongr; simp) (sub_le_self _ (by positivity))
  --> mean : ∀ (p : Space) (α : ℝ), ∫ (n : Dir), lobes ω p α (strip_cosine (i + 1)) (strip_cosine i) ↑n ∂𝕊 = α * ((strip_cosine i - strip_cosine (i + 1)) / 2) + inner ℝ (↑ω) p ^ 2 * ((strip_cosine i ^ 3 - strip_cosine (i + 1) ^ 3) / 6) + (‖p‖ ^ 2 - inner ℝ (↑ω) p ^ 2) * (((strip_cosine i - strip_cosine (i + 1)) / 2 - (strip_cosine i ^ 3 - strip_cosine (i + 1) ^ 3) / 6) / 2)
  --> ⊢ (long)
  simp only [mean, strip_share, inner_zero_right, norm_zero, n.norm, one_ne_zero, ite_true,
    ite_false]
  ring

variable (L : Linked c c' n p q) (hs : s < 2)
include L hs

/-- The overlap is below its entry in the table, in whichever zone the distance lies. -/
theorem integralLe_pair (ht : t < 2) (hk : kind < 3) :
    ∃ (k : ℕ) (Q : Space → ℝ),
      (∀ x, 0 ≤ Q x ∧
        endCloud kind s (ofSpace x - p) ^ min (kind + 1) 2 ≤
          strip_swell kind s c (stratum (ofSpace x - p).re) ^ min kind 1 * Q x) ∧
      IntegralLe (fun x => endField kind t c' k (ofSpace x - q) * Q x)
        (strip_pair kind s t c c' n / ν) := by
  obtain ⟨k, _, le, zone⟩ := H.exists_inZone L.zone.le L.symm.far
  --> k : ℕ;  left✝ : k < strip_zones;  le : n / (strip_slants + 1) ≤ k;  zone : InZone k (q - p).re
  have slant := L.symm.slants'
  --> slant : Slants p (q - p) (↑(n % (strip_slants + 1)) / ↑strip_slants)
  have worst (along) := max_le_iff.1 (le_running_max
    (fun j => letI f := strip_overlap (strip_zones - 1 - j) kind s t c c'; max (f 0) (f along))
    (F := (strip_worst · kind s t c c' along)) (fun j => by rw [strip_worst]; /-> along j : ℕ  ⊢ (long) -/ cases j <;> rfl)
    (Nat.sub_le_sub_left le (strip_zones - 1))).1
  --> worst : ∀ (along : ℕ), strip_overlap (strip_zones - 1 - (strip_zones - 1 - k)) kind s t c c' 0 ≤ strip_worst (strip_zones - 1 - n / (strip_slants + 1)) kind s t c c' along ∧ strip_overlap (strip_zones - 1 - (strip_zones - 1 - k)) kind s t c c' along ≤ strip_worst (strip_zones - 1 - n / (strip_slants + 1)) kind s t c c' along
  simp only [strip_pair, strip_density_eq, mul_div_cancel_left₀ _ ν_pos.ne']
  --> ⊢ ∃ k Q, … ∧ IntegralLe … ((1 - ↑(n % (strip_slants + 1)) / ↑strip_slants) * strip_worst (strip_zones - 1 - n / (strip_slants + 1)) kind s t c c' 0 + ↑(n % (strip_slants + 1)) / ↑strip_slants * strip_worst (strip_zones - 1 - n / (strip_slants + 1)) kind s t c c' 1)
  set w := ((n % (strip_slants + 1) : ℕ) / strip_slants : ℝ)
  --> ⊢ ∃ k Q, … ∧ IntegralLe … ((1 - w) * … + w * …)
  have one : 0 ≤ 1 - w :=
    sub_nonneg.2 (div_le_one_of_le₀ (mod_cast Nat.le_of_lt_succ (Nat.mod_lt _ (by simp))) (by simp))
  -- Choose the direction of the lobes, and the axis towards the other end.
  obtain ⟨m, hm, cosine⟩ := exists_axis (p := (q - p).re) (r := -p.im) (a := w * ‖(q - p).re‖ ^ 2)
    (by positivity) (by rwa [inner_neg_right, neg_sq, norm_neg, real_inner_comm, mul_right_comm])
  --> m : Dir;  hm : ‖-p.im‖ • ↑m = -p.im;  cosine : inner ℝ (↑m) (q - p).re ^ 2 ≤ w * ‖(q - p).re‖ ^ 2
  obtain ⟨ω, hω, cosine⟩ := exists_axis (by positivity) cosine
  --> ω : Dir;  hω : ‖(q - p).re‖ • ↑ω = (q - p).re;  cosine : inner ℝ ↑ω ↑m ^ 2 ≤ w
  refine ⟨k, _, fun x =>
      ⟨lobed_nonneg, H.endCloud_le_lobed (n := m) (L.left.ofSpace_sub x) hs hk (by simpa using hm)⟩,
    ((H.integralLe_overlap (kind := kind) (s := s) (c := c) m ω hω zone fun x i j h =>
      H.endField_le (L.right.ofSpace_sub (x + p.re)) ht
        (by simpa [sub_sub_eq_add_sub] using h)).comp_sub p.re |>.of_le (by simp)).mono ?_⟩
  --> ⊢ (1 - inner ℝ ↑ω ↑m ^ 2) * strip_overlap k kind s t c c' 0 + inner ℝ ↑ω ↑m ^ 2 * strip_overlap k kind s t c c' 1 ≤ … + …
  rw [Nat.sub_sub_self (by omega)] at worst
  --> worst : ∀ (along : ℕ), strip_overlap k kind s t c c' 0 ≤ … ∧ strip_overlap k kind s t c c' along ≤ …
  linarith [mul_le_mul_of_nonneg_left (worst 0).1 one,
    mul_le_mul_of_nonneg_left (worst 1).1 (sub_nonneg.2 cosine),
    mul_le_mul_of_nonneg_left (worst 1).2 (sq_nonneg (inner ℝ ω.1 m))]

/-- **How much the hole at `p` sees of the phase of `q`.** -/
theorem sees : Sees (complexPhase 0) dressedHole p (fun x => complexPhase s (ofSpace x - q))
    √(strip_pair 0 0 s c c' n) := by
  obtain ⟨k, Q, le, h⟩ := H.integralLe_pair L two_pos hs three_pos
  --> k : ℕ;  Q : Space → ℝ
  --> le : ∀ (x : Space), 0 ≤ Q x ∧ endCloud 0 0 (ofSpace x - p) ^ min (0 + 1) 2 ≤ strip_swell 0 0 c (stratum (ofSpace x - p).re) ^ min 0 1 * Q x
  --> h : IntegralLe (fun x => endField 0 s c' k (ofSpace x - q) * Q x) (strip_pair 0 0 s c c' n / ν)
  have := ν_pos
  --> this : 0 < ν
  refine ⟨|strip_level s k|, IntegralLe.outerNormLe
    (((h.const_mul this.le).of_le fun x => ?_).mono (mul_div_cancel₀ _ this.ne').le)⟩
  --> x : Space
  --> ⊢ (weighted (complexPhase 0) dressedHole p x * sway (… x - ↑|strip_level s k|)) ^ 2 ≤ ν * (endField 0 s c' k (ofSpace x - q) * Q x)
  grw [mul_pow, weighted_sq, show endCloud 0 0 _ ≤ Q x by simpa using (le x).2, mul_assoc,
    mul_comm (Q x)]
  --> ⊢ ν * (… ^ 2 * Q x) ≤ …
  rfl

/-- Two distant ends can't both magnify a point by much, since it is far from one of them. -/
theorem clash (ht : t < 2) :
    Clash (fun x => complexPhase s (ofSpace x - p))
      (fun x => complexPhase t (ofSpace x - q)) (strip_clash s t c c' n) := fun x => by
  --> ⊢ swelling ((fun x => complexPhase s (ofSpace x - p)) x) * swelling ((fun x => complexPhase t (ofSpace x - q)) x) / 8 ≤ strip_clash s t c c' n
  have le {i j} (hi hj) :=
    have h := (H.le_strip_swell (i := i) (L.left.ofSpace_sub x) hs hi).1
    mul_le_mul h (H.le_strip_swell (i := j) (L.right.ofSpace_sub x) ht hj).1 (swelling_nonneg _)
      ((swelling_nonneg _).trans h)
  --> le : ∀ {i j : ℕ}, i ≤ layerOf (1 / 16) (ofSpace x - p).re → j ≤ layerOf (1 / 16) (ofSpace x - q).re → swelling (complexPhase s (ofSpace x - p)) * swelling (complexPhase t (ofSpace x - q)) ≤ strip_swell 0 s c i * strip_swell 0 t c' j
  have far := (le_min_iff.1 L.far).1.trans (layerOf_triangle (y := (ofSpace x - p).re)
    (z := (ofSpace x - q).re) (by simpa [dist_eq_norm] using dist_triangle_left p.re q.re x))
  --> far : strip_border (n / (strip_slants + 1)) ≤ layerOf (1 / 16) (ofSpace x - p).re + layerOf (1 / 16) (ofSpace x - q).re + 1
  exact div_le_div_of_nonneg_right
    (le_max_iff.2 (Or.imp (le · (Nat.zero_le _)) (le (Nat.zero_le _)) (by omega))) (by simp)

/-- For the product of two clouds, we use the lobes of each in turn, and take the mean. -/
theorem integralLe_mutual (ht : t < 2) (hk : kind < 2) :
    IntegralLe
      (fun x => endCloud (kind + 1) s (ofSpace x - p) * endCloud (kind + 1) t (ofSpace x - q))
      (strip_mutual (kind + 1) s t c c' n / ν) := by
  unfold strip_mutual
  --> ⊢ IntegralLe … ((if strip_chart_rows (3 * c) = 0 ∨ strip_chart_rows (3 * c') = 0 then 0 else (strip_pair (kind + 1) s t c c' n + strip_pair (kind + 1) t s c' c n) / 2) / ν)
  split_ifs with real
  --> real : strip_chart_rows (3 * c) = 0 ∨ strip_chart_rows (3 * c') = 0
  --> ⊢ IntegralLe (fun x => endCloud (kind + 1) s (ofSpace x - p) * endCloud (kind + 1) t (ofSpace x - q)) (0 / ν)
  · exact ⟨0, integrable_zero ..,
      fun x => (mul_eq_zero.2 (real.imp (L.left.ofSpace_sub x).endCloud_eq_zero
        (L.right.ofSpace_sub x).endCloud_eq_zero)).le, by simp⟩
  --> real : ¬(strip_chart_rows (3 * c) = 0 ∨ strip_chart_rows (3 * c') = 0)  ⊢ IntegralLe … (… / ν)
  obtain ⟨_, Q, le, h⟩ := H.integralLe_pair L hs ht (Nat.add_lt_add_right hk 1)
  --> Q : Space → ℝ
  --> le : ∀ (x : Space), 0 ≤ Q x ∧ endCloud (kind + 1) s (ofSpace x - p) ^ min (kind + 1 + 1) 2 ≤ strip_swell (kind + 1) s c (stratum (ofSpace x - p).re) ^ min (kind + 1) 1 * Q x
  --> h : IntegralLe (fun x => endField (kind + 1) t c' w✝ (ofSpace x - q) * Q x) (strip_pair (kind + 1) s t c c' n / ν)
  obtain ⟨_, Q', le', h'⟩ := H.integralLe_pair L.symm ht hs (Nat.add_lt_add_right hk 1)
  --> h : IntegralLe (fun x => endField (kind + 1) t c' w✝¹ (ofSpace x - q) * Q x) …;  Q' : Space → ℝ
  --> le' : ∀ (x : Space), 0 ≤ Q' x ∧ endCloud (kind + 1) t (ofSpace x - q) ^ min (kind + 1 + 1) 2 ≤ strip_swell (kind + 1) t c' (stratum (ofSpace x - q).re) ^ min (kind + 1) 1 * Q' x
  --> h' : IntegralLe (fun x => endField (kind + 1) s c w✝ (ofSpace x - p) * Q' x) (strip_pair (kind + 1) t s c' c n / ν)
  refine (((h.add h').const_mul (c := 2⁻¹) (by simp)).of_le fun x => ?_).mono (le_of_eq (by ring))
  --> x : Space
  --> ⊢ … ≤ 2⁻¹ * (endField (kind + 1) t c' w✝¹ (ofSpace x - q) * Q x + endField (kind + 1) s c w✝ (ofSpace x - p) * Q' x)
  have pos {c p s} (hp : AtHeight c p) (hs : s < 2) := strip_cloud_of_nonneg.trans
    ((H.le_strip_swell (hp.ofSpace_sub x) hs (min_le_left _ strip_last)).2 (kind + 1) nofun)
  --> pos : ∀ {c : ℕ} {p : ComplexPoint} {s : ℕ}, AtHeight c p → s < 2 → 0 ≤ strip_swell (kind + 1) s c (min (layerOf (1 / 16) (ofSpace x - p).re) strip_last)
  simp only [endField, Nat.add_one_ne_zero, ite_false, le_inv_mul_iff₀ (two_pos (α := ℝ))]
  --> ⊢ 2 * (… * …) ≤ strip_swell (kind + 1) t c' (stratum (ofSpace x - q).re) * Q x + strip_swell (kind + 1) s c (stratum (ofSpace x - p).re) * Q' x
  rw [min_eq_right (by omega), min_eq_right (by omega)] at le le'
  --> le : ∀ (x : Space), 0 ≤ Q x ∧ … ^ 2 ≤ … ^ 1 * Q x
  --> le' : ∀ (x : Space), 0 ≤ Q' x ∧ … ^ 2 ≤ … ^ 1 * Q' x
  exact two_mul_le_add_of_sq_le_mul (mul_nonneg (pos L.right ht) (le x).1)
    (mul_nonneg (pos L.left hs) (le' x).1) (by
      --> ⊢ … ^ 2 ≤ … * (… * Q' x)
      linear_combination mul_le_mul (le x).2 (le' x).2 (sq_nonneg _) ((sq_nonneg _).trans (le x).2))

/-- **How much the kick of a complex dipole magnifies the sea.** -/
theorem integral_le_burden {power : ℕ} (h : power < 2) :
    ν * ∫ t, ‖complexKick (complexPhase s) (p, q) t‖ ^ (power + 1) - 1 ≤
      strip_burden power s c c' n := by
  obtain ⟨G, hG, le, total⟩ := H.integralLe_mutual L hs hs h
  --> G : Space → ℝ;  hG : Integrable G volume
  --> le : ∀ (t : Space), (fun x => endCloud (power + 1) s (ofSpace x - p) * endCloud (power + 1) s (ofSpace x - q)) t ≤ G t
  --> total : ∫ (t : Space), G t ≤ strip_mutual (power + 1) s s c c' n / ν
  have two : |((power + 1 : ℕ) : ℝ)| = 2 ^ power := by interval_cases power <;> simp
  set w := ((power + 1 : ℕ) : ℝ)
  have hi := (continues_complexPhase s).integrable_bias
  --> hi : ∀ (c : ℝ) (p : ComplexPoint), Integrable (bias (complexPhase s) c p) volume
  have e (t) : ‖complexKick (complexPhase s) (p, q) t‖ ^ (power + 1) =
      exp (-w * (complexPhase s (ofSpace t - p)).im) *
        exp (w * (complexPhase s (ofSpace t - q)).im) := by
    rw [complexKick, Complex.norm_exp, ← exp_nat_mul, ← exp_add]; simp [w]; /-> ⊢ (↑power + 1) * ((complexPhase s (ofSpace t - q)).im - (complexPhase s (ofSpace t - p)).im) = (-1 + -↑power) * (complexPhase s (ofSpace t - p)).im + (↑power + 1) * (complexPhase s (ofSpace t - q)).im -/ ring
  have hu : Integrable (‖complexKick (complexPhase s) (p, q) ·‖ ^ (power + 1) - 1) := by
    simpa only [Complex.exp_nat_mul, mul_comm _ ((power + 1 : ℕ) : ℂ), norm_pow, complexKick, id]
      using integrable_norm_sub_one ((((continues_complexPhase s).exponent differentiable_id).mul
        (differentiable_const ((power + 1 : ℕ) : ℂ))).exp_sub_one.integrable (p, q))
  have := ν_pos
  --> this : 0 < ν
  refine le_min ?_ ?_
  --> ⊢ … ≤ strip_trace power s c + strip_trace power s c' + strip_mutual (power + 1) s s c c' n
  · -- Far apart, the two ends act almost separately.
    grw [← H.integral_bias_le L.left hs power ((abs_neg w).trans two),
      ← H.integral_bias_le L.right hs power two, ← (le_div_iff₀' ν_pos).1 total, ← mul_add,
      ← mul_add, ← integral_add (hi ..) (hi ..), ← integral_add ((hi ..).fun_add (hi ..)) hG]
    --> ⊢ … ≤ ν * ∫ (a : Space), bias (complexPhase s) (-w) p a + bias (complexPhase s) w q a + G a
    refine mul_le_mul_of_nonneg_left (integral_mono hu (((hi ..).add (hi ..)).add hG) fun t => ?_)
      this.le
    --> t : Space  ⊢ … ≤ bias (complexPhase s) (-w) p t + bias (complexPhase s) w q t + G t
    have cloud (v z) (hv : |v| = w) :
        |exp (v * (complexPhase s z).im) - 1| ≤ endCloud (power + 1) s z :=
      (abs_exp_sub_one_le_of_le (by rw [abs_mul, hv])).trans (le_abs_self _)
    have both := (mul_le_mul (cloud (-w) _ ((abs_neg _).trans (Nat.abs_cast _)))
      (cloud w _ (Nat.abs_cast _)) (abs_nonneg _) strip_cloud_of_nonneg).trans (le t)
    --> both : |rexp (-w * (complexPhase s (ofSpace t - p)).im) - 1| * |rexp (w * (complexPhase s (ofSpace t - q)).im) - 1| ≤ G t
    grw [← abs_mul, ← le_abs_self] at both
    --> both : (… - 1) * (… - 1) ≤ G t
    simp only [e, bias]; /-> ⊢ rexp (-w * (complexPhase s (ofSpace t - p)).im) * rexp (w * (complexPhase s (ofSpace t - q)).im) - 1 ≤ rexp (-w * (complexPhase s (ofSpace t - p)).im) - 1 + (rexp (w * (complexPhase s (ofSpace t - q)).im) - 1) + G t -/ linarith
  --> ⊢ … ≤ (strip_trace (power + 1) s c + strip_trace (power + 1) s c') / 2
  · -- At any distance, a product is at most the mean of the squares.
    grw [← H.integral_bias_le (w := 2 * -w) L.left hs (power + 1) (by simp [two, pow_succ']),
      ← H.integral_bias_le (w := 2 * w) L.right hs (power + 1) (by simp [two, pow_succ']),
      ← mul_add, ← integral_add (hi ..) (hi ..), mul_div_assoc, ← integral_div]
    --> ⊢ … ≤ ν * ∫ (a : Space), (bias (complexPhase s) (2 * -w) p a + bias (complexPhase s) (2 * w) q a) / 2
    refine mul_le_mul_of_nonneg_left
      (integral_mono hu (((hi ..).add (hi ..)).div_const 2) fun t => ?_) this.le
    --> t : Space  ⊢ … ≤ (bias (complexPhase s) (2 * -w) p t + bias (complexPhase s) (2 * w) q t) / 2
    simp only [e, bias, two_mul, add_mul, exp_add]
    --> ⊢ rexp (-w * (complexPhase s (ofSpace t - p)).im) * rexp (w * (complexPhase s (ofSpace t - q)).im) - 1 ≤ (rexp (-w * (complexPhase s (ofSpace t - p)).im) * rexp (-w * (complexPhase s (ofSpace t - p)).im) - 1 + (rexp (w * (complexPhase s (ofSpace t - q)).im) * rexp (w * (complexPhase s (ofSpace t - q)).im) - 1)) / 2
    generalize exp _ = x, exp (w * _) = y
    --> x y : ℝ  ⊢ x * y - 1 ≤ (x * x - 1 + (y * y - 1)) / 2
    linarith [sq_nonneg (x - y)]

end LinkChecks

end Jellium.Sharp

end

end Jellium.Upper.Sharp.Strip.Overlaps

section Jellium.Upper.Sharp.Strip.Hole

/-!
# The dressed hole of the certificate solves its equation

The hole is a sum of sources on spheres about its end. We shift the integral equation to that end,
even if it is complex, and integrate over the radius by the midpoint rule, whose nodes are those
spheres. What remains is a small misfit of each source.

The equation is `T[exp (-i J (· - y))] h = P(· - y)`, for the end `y`.

## Main statement

* `StripChecks.dresses`: it holds up to the relative error `strip_hole_error`, for every complex
  `y`.
-/

open MeasureTheory Real Finset Numerics Jellium.Math Jellium.Kick Jellium.Growth
open Complex (I)
open scoped Shortcuts ComplexInnerProductSpace

noncomputable section

namespace Jellium.Sharp

/-- The assertions of `Sizes.py`, and those that it imports. -/
structure StripChecks : Prop extends LinkChecks where
  strip : strip_hole_strip < strip_heights ∧ 0 < strip_height strip_hole_strip ∧ 0 < strip_hole_rate

variable (x : Orbital) (y q : ComplexPoint) {c : ℕ}

theorem norm_complexVec_add_ofSpace_le (t : Space) :
    ‖complexVec (y + ofSpace t)‖ ≤ ‖complexVec y‖ := by
  simpa using norm_complexVec_add_le y (ofSpace t)

theorem norm_inner_sphereVec_le (r : ℝ) : ‖⟪x, sphereVec r y⟫‖ ≤ ‖x‖ * ‖complexVec y‖ := by
  grw [norm_inner_le_norm, sphereVec,
    norm_integral_le_of_norm_le_const (.of_forall fun _ => norm_complexVec_add_ofSpace_le y _),
    probReal_univ, mul_one]

/-- A source that is centred on a complex point may be moved to the real space through it. -/
theorem integral_shift_source {φ : ComplexPoint → ℂ}
    (hφ : IsEntireField fun p t => φ (ofSpace t - p)) :
    Integrable (fun t => φ (ofSpace t) * ⟪x, complexVec (y + ofSpace t)⟫) ∧
    ∫ t, φ (ofSpace t - y) * ⟪x, fermiVec 1 t⟫ =
      ∫ t, φ (ofSpace t) * ⟪x, complexVec (y + ofSpace t)⟫ := by
  have hd := differentiable_inner_complexVec x
  --> hd : Differentiable ℂ fun x_1 => ⟪x, complexVec x_1⟫
  have left : IsEntireField fun y t => φ (ofSpace t - y) * ⟪x, fermiVec 1 t⟫ :=
    hφ.of_le (C := fun _ => ‖x‖ * √ν)
      (fun p => (hφ.measurable p).mul (Continuous.measurable (by fun_prop)))
      (fun t => (hφ.differentiable t).mul_const _) continuous_const fun p t => by
        --> p : ComplexPoint;  t : Space
        --> ⊢ ‖φ (ofSpace t - p) * ⟪x, fermiVec 1 t⟫‖ ≤ ‖φ (ofSpace t - p)‖ * (‖x‖ * √ν)
        grw [norm_mul, norm_inner_le_norm, norm_fermiVec_eq]
  have still := hφ.comp (differentiable_const (E := ComplexPoint) 0)
  --> still : IsEntireField fun x t => φ (ofSpace t - 0)
  simp only [sub_zero] at still
  --> still : IsEntireField fun x t => φ (ofSpace t)
  have right : IsEntireField fun y t => φ (ofSpace t) * ⟪x, complexVec (y + ofSpace t)⟫ :=
    still.of_le (C := (‖x‖ * ‖complexVec ·‖))
      (fun p => (still.measurable p).mul (Continuous.measurable (by fun_prop)))
      (fun t => (hd.comp (differentiable_id.add_const _)).const_mul _) (by fun_prop) fun p t => by
        --> p : ComplexPoint;  t : Space
        --> ⊢ ‖φ (ofSpace t) * ⟪x, complexVec (p + ofSpace t)⟫‖ ≤ ‖φ (ofSpace t)‖ * (‖x‖ * ‖complexVec p‖)
        grw [norm_mul, norm_inner_le_norm, norm_complexVec_add_ofSpace_le]
  refine ⟨right.integrable y,
    eq_of_ofSpace left.differentiable_integral right.differentiable_integral (fun r => ?_) y⟩
  --> r : Space
  --> ⊢ ∫ (t : Space), φ (ofSpace t - ofSpace r) * ⟪x, fermiVec 1 t⟫ = ∫ (t : Space), φ (ofSpace t) * ⟪x, complexVec (ofSpace r + ofSpace t)⟫
  rw [← integral_add_left_eq_self _ r]
  --> ⊢ ∫ (x_1 : Space), φ (ofSpace (r + x_1) - ofSpace r) * ⟪x, fermiVec 1 (r + x_1)⟫ ∂volume = …
  simp only [← complexVec_ofSpace, ofSpace_add, add_sub_cancel_left]

/-- The dressed hole at `y`. -/
def dressedVec : Orbital :=
  ∑ i ∈ range (strip_spheres + 1), ofParts (strip_source i) • sphereVec (strip_sphere i) y

theorem inner_dressedVec : ⟪complexVec (star q), dressedVec y⟫ = ν * dressedHole (q - y) := by
  simp only [dressedVec, inner_sum, inner_smul_right, inner_complexVec_sphereVec, dressedHole,
    holeProfile, mul_sum, mul_left_comm]

/-- The source that the kick of the end makes out of its hole, per radius. -/
def scattered (z : ℂ) : ℂ := z ^ 2 * ((.exp (-phaseOfSq 0 0 (z ^ 2) * I) - 1) * holeProfile z)

theorem isEntireField_endKick :
    IsEntireField fun p t => Complex.exp (-complexPhase 0 (ofSpace t - p) * I) - 1 := by
  simpa using ((continues_complexPhase 0).field.mul (differentiable_const (-I))).exp_sub_one

/-- The scattered hole is a mixture of spheres. -/
theorem inner_compress_dressedVec :
    ⟪x, compress (fun t => .exp (-complexPhase 0 (ofSpace t - y) * I) - 1) (dressedVec y)⟫ =
      (4 * π * ν : ℝ) * ∫ r : ℝ in .Ioi 0, scattered r * ⟪x, sphereVec r y⟫ := by
  have kick := isEntireField_endKick
  --> kick : IsEntireField fun p t => Complex.exp (-complexPhase 0 (ofSpace t - p) * I) - 1
  have hd : Differentiable ℂ dressedHole :=
    ComplexPoint.differentiable_comp_length differentiable_holeProfile holeProfile_neg
  obtain ⟨hi, e⟩ :=
    integral_shift_source x y (φ := fun p => (.exp (-complexPhase 0 p * I) - 1) * dressedHole p)
      (kick.of_le (C := fun p => strip_source_mass * exp ‖p.im‖)
        (fun p => (kick.measurable p).mul (hd.continuous.comp (by fun_prop)).measurable)
        (fun t => (kick.differentiable t).mul (by fun_prop)) (by fun_prop) fun p t =>
          norm_mul_le_of_le le_rfl
            (norm_holeProfile_le ((ComplexPoint.length_parts _).2.2.trans (by simp))))
  --> hi : Integrable (fun t => (Complex.exp (-complexPhase 0 (ofSpace t) * I) - 1) * dressedHole (ofSpace t) * ⟪x, complexVec (y + ofSpace t)⟫) volume
  --> e : ∫ (t : Space), (Complex.exp (-complexPhase 0 (ofSpace t - y) * I) - 1) * dressedHole (ofSpace t - y) * ⟪x, fermiVec 1 t⟫ = ∫ (t : Space), (Complex.exp (-complexPhase 0 (ofSpace t) * I) - 1) * dressedHole (ofSpace t) * ⟪x, complexVec (y + ofSpace t)⟫
  have value (t) := inner_dressedVec y (ofSpace t)
  --> value : ∀ (t : Space), ⟪complexVec (star (ofSpace t)), dressedVec y⟫ = ↑ν * dressedHole (ofSpace t - y)
  simp only [star_ofSpace, complexVec_ofSpace] at value
  --> value : ∀ (t : Space), ⟪fermiVec 1 t, dressedVec y⟫ = ↑ν * dressedHole (ofSpace t - y)
  rw [(isFrame_fermiVec 1).inner_mixture (kick.integrable y)]
  --> ⊢ ∫ (x_1 : Space), (Complex.exp (-complexPhase 0 (ofSpace x_1 - y) * I) - 1) * (⟪fermiVec 1 x_1, dressedVec y⟫ * ⟪x, fermiVec 1 x_1⟫) ∂volume = …
  simp only [value, mul_assoc (ν : ℂ), mul_left_comm _ (ν : ℂ), integral_const_mul]
  --> ⊢ ↑ν * ∫ (a : Space), (Complex.exp (-complexPhase 0 (ofSpace a - y) * I) - 1) * (dressedHole (ofSpace a - y) * ⟪x, fermiVec 1 a⟫) ∂volume = …
  simp only [← mul_assoc _ (dressedHole _)]
  --> ⊢ ↑ν * ∫ (a : Space), … * dressedHole (ofSpace a - y) * ⟪x, fermiVec 1 a⟫ ∂volume = …
  rw [e, (integral_polar hi).2, Complex.real_smul, ← mul_assoc, ← Complex.ofReal_mul, mul_comm ν]
  --> ⊢ ↑(4 * π * ν) * ∫ (r : ℝ) in Set.Ioi 0, r ^ 2 • ∫ (n : Dir), (Complex.exp (-complexPhase 0 (ofSpace (r • ↑n)) * I) - 1) * dressedHole (ofSpace (r • ↑n)) * ⟪x, complexVec (y + ofSpace (r • ↑n))⟫ ∂𝕊 = …
  refine congrArg _ (setIntegral_congr_fun measurableSet_Ioi fun r (hr : 0 < r) => ?_)
  --> r : ℝ;  hr : 0 < r  ⊢ … = scattered ↑r * ⟪x, sphereVec r y⟫
  simp only [complexPhase, dressedHole, ← ComplexPoint.length_sq, ComplexPoint.length_ofSpace,
    Dir.norm_smul, abs_of_pos hr, integral_const_mul, ← inner_sphereVec, scattered,
    Complex.real_smul, Complex.ofReal_pow, mul_assoc]

/-- The value of the hole on one of its own spheres. -/
theorem strip_hole_on_eq (j : ℕ) :
    ofParts (strip_hole_on (j + 1)) = holeProfile (strip_sphere (j + 1)) := by
  unfold strip_hole_on
  --> ⊢ (ofParts fun part => if j + 1 = 0 then 0 else 3 * ∑ i ∈ range (strip_spheres + 1), strip_source i part * if i = j + 1 then (1 - strip_sphere_sinc (j + 1) * strip_sphere_cos (j + 1)) / (2 * strip_sphere (j + 1) ^ 2) else (strip_sphere_cos i * strip_sphere_sinc (j + 1) - strip_sphere_sinc i * strip_sphere_cos (j + 1)) / (strip_sphere (j + 1) ^ 2 - strip_sphere i ^ 2)) = holeProfile ↑(strip_sphere (j + 1))
  simp only [j.succ_ne_zero, ite_false, mul_comm (strip_source _ _)]
  --> ⊢ (ofParts fun part => 3 * ∑ x ∈ range (strip_spheres + 1), (if x = j + 1 then … else (strip_sphere_cos x * strip_sphere_sinc (j + 1) - strip_sphere_sinc x * strip_sphere_cos (j + 1)) / (strip_sphere (j + 1) ^ 2 - strip_sphere x ^ 2)) * strip_source x part) = holeProfile ↑(strip_sphere (j + 1))
  rw [ofParts_mul, ofParts_sum, mul_sum]
  --> ⊢ (∑ i ∈ range (strip_spheres + 1), ↑3 * ofParts fun x => (if i = j + 1 then … else (strip_sphere_cos i * strip_sphere_sinc (j + 1) - strip_sphere_sinc i * strip_sphere_cos (j + 1)) / (strip_sphere (j + 1) ^ 2 - strip_sphere i ^ 2)) * strip_source i x) = holeProfile ↑(strip_sphere (j + 1))
  refine sum_congr rfl fun i _ => ?_
  --> i : ℕ;  x✝ : i ∈ range (strip_spheres + 1)
  --> ⊢ (↑3 * …) = ofParts (strip_source i) * sphereHole (strip_sphere i) ↑(strip_sphere (j + 1))
  rw [ofParts_mul, ← mul_assoc, mul_comm]
  --> ⊢ ofParts (strip_source i) * (↑3 * ↑…) = …
  split_ifs with h
  --> h : i = j + 1  ⊢ ofParts (strip_source i) * (↑3 * ↑(… / (2 * strip_sphere (j + 1) ^ 2))) = …
  · rw [h, sphereHole_self _ (Complex.ofReal_ne_zero.2 (strictMono_strip_sphere j.succ_pos).ne')]
    --> ⊢ ofParts (strip_source (j + 1)) * … = ofParts (strip_source (j + 1)) * (3 * ((1 - csinc ↑(strip_sphere j.succ) * Complex.cos ↑(strip_sphere j.succ)) / (2 * ↑(strip_sphere j.succ) ^ 2)))
    simp [strip_sphere_sinc_eq, strip_sphere_cos]
  --> h : ¬i = j + 1  ⊢ ofParts (strip_source i) * (↑3 * ↑(… / …)) = …
  · rw [sphereHole_eq _ _
      (sub_ne_zero.2 (mod_cast (sq_eq_sq₀ (strip_sphere_nonneg _) (strip_sphere_nonneg _)).not.2
        (strictMono_strip_sphere.injective.ne h).symm))]
    --> ⊢ … = ofParts (strip_source i) * (3 * ((Complex.cos ↑(strip_sphere i) * csinc ↑(strip_sphere (j + 1)) - csinc ↑(strip_sphere i) * Complex.cos ↑(strip_sphere (j + 1))) / (↑(strip_sphere (j + 1)) ^ 2 - ↑(strip_sphere i) ^ 2)))
    simp [strip_sphere_sinc_eq, strip_sphere_cos]

/-- A misfit is a source plus what the rule scatters into its sphere. For an exact solution of the
rule's equations it would vanish. -/
theorem strip_misfit_eq (j : ℕ) :
    ofParts (strip_misfit (j + 1)) = ofParts (strip_source (j + 1)) +
      (4 * π * ν : ℝ) * (strip_sphere_step * scattered (strip_sphere (j + 1))) := by
  rw [scattered, ← strip_hole_on_eq, ← Complex.ofReal_pow, ← phase_value_eq]
  --> ⊢ ofParts (strip_misfit (j + 1)) = ofParts (strip_source (j + 1)) + ↑(4 * π * ν) * (↑strip_sphere_step * (↑(strip_sphere (j + 1) ^ 2) * ((Complex.exp (-↑(phase_value 0 0 (strip_sphere (j + 1) ^ 2)) * I) - 1) * ofParts (strip_hole_on (j + 1)))))
  apply Complex.ext <;> simp [ofParts, strip_misfit, strip_product, strip_density_eq,
    Complex.exp_re, Complex.exp_im, -Complex.ofReal_pow] <;> ring

/-- The integrand falls exponentially in a strip, at any rate. -/
theorem EndChecks.norm_scattered_le (H : EndChecks) (hc : c < strip_heights) {z : ℂ}
    (hz : |z.im| ≤ strip_height c) (far : ℕ) (rate : ℝ) :
    ‖scattered z‖ * exp |z.im| ≤ strip_integrand far c rate * exp (-rate * |z.re|) := by
  have im := (H.phase_le (n := 3 * c) (f := 0) (by linarith [H.heights.2.1])
    (H.heights.2.2 c hc 0 three_pos).1 (isSquareOf_sq z) hz).2.1
  --> im : |(phaseOfSq 0 0 (z ^ 2)).im| ≤ strip_beyond (3 * c) 2 0
  have kick := norm_cexp_sub_le (a := -phaseOfSq 0 0 (z ^ 2) * I) (b := 0)
    (le_trans (by simp [le_abs_self]) im) ((abs_nonneg _).trans im)
  --> kick : ‖Complex.exp (-phaseOfSq 0 0 (z ^ 2) * I) - Complex.exp 0‖ ≤ rexp (strip_beyond (3 * c) 2 0) * ‖-phaseOfSq 0 0 (z ^ 2) * I - 0‖
  rw [Complex.exp_zero, sub_zero, norm_mul, Complex.norm_I, mul_one, norm_neg] at kick
  --> kick : ‖Complex.exp (-phaseOfSq 0 0 (z ^ 2) * I) - 1‖ ≤ rexp (strip_beyond (3 * c) 2 0) * ‖phaseOfSq 0 0 (z ^ 2)‖
  have square : ‖z‖ ^ 2 ≤ 800 * exp (0.05 * (|z.re| + strip_height c)) := by
    grw [← hz, ← z.norm_le_abs_re_add_abs_im, ← quadratic_le_exp_of_nonneg (by positivity)]
    --> ⊢ ‖z‖ ^ 2 ≤ 800 * (1 + 5e-2 * ‖z‖ + (5e-2 * ‖z‖) ^ 2 / 2)
    linarith [norm_nonneg z]
  have mass : 0 ≤ strip_source_mass := sum_nonneg fun _ _ => sqrt_nonneg _
  grw [scattered, norm_mul, norm_mul, norm_pow, hz, square, norm_holeProfile_le hz, kick,
    norm_le_strip_phase_bound far 0 (isSquareOf_sq z) (sq_abs _).le hz]
  --> ⊢ 800 * rexp (5e-2 * (|z.re| + strip_height c)) * (rexp (strip_beyond (3 * c) 2 0) * strip_phase_bound far 0 |z.re| (strip_height c) * (strip_source_mass * rexp (strip_height c))) * rexp (strip_height c) ≤ …
  simp only [strip_phase_bound, strip_integrand, mul_sum, sum_mul]
  refine sum_le_sum fun k _ => ?_
  -- Each Gaussian lies below an exponential.
  --> k : ℕ;  x✝ : k ∈ range (phase_size 0)  ⊢ (long)
  have pos := strip_series_rate_pos far (phase_first 0 + k)
  --> pos : 0 < strip_series_rate far (phase_first 0 + k)  ⊢ (long)
  have peak := strip_series_peak_nonneg (y := strip_height c) far (phase_first 0 + k)
  --> peak : 0 ≤ strip_series_peak far (phase_first 0 + k) (strip_height c)  ⊢ (long)
  generalize strip_series_rate _ _ = a at *
  --> a : ℝ;  pos : 0 < a
  --> ⊢ … * (rexp (strip_beyond (3 * c) 2 0) * (strip_series_peak far (phase_first 0 + k) (strip_height c) * rexp (-a * |z.re| ^ 2)) * …) * rexp (strip_height c) ≤ 800 * strip_source_mass * rexp (strip_beyond (3 * c) 2 0 + 2.05 * strip_height c) * (strip_series_peak far (phase_first 0 + k) (strip_height c) * rexp ((rate + 5e-2) ^ 2 / (4 * a))) * rexp (-rate * |z.re|)
  have le : -a * |z.re| ^ 2 ≤ (rate + 0.05) ^ 2 / (4 * a) + -rate * |z.re| - 0.05 * |z.re| := by
    rw [add_sub_assoc, ← sub_le_iff_le_add, le_div_iff₀ (by positivity)]
    --> ⊢ (-a * |z.re| ^ 2 - (-rate * |z.re| - 5e-2 * |z.re|)) * (4 * a) ≤ (rate + 5e-2) ^ 2
    linarith [sq_nonneg (2 * a * |z.re| - (rate + 0.05))]
  grw [le, show (2.05 : ℝ) = 1 + 1 + 0.05 by norm_num]
  --> ⊢ … * (rexp (strip_beyond (3 * c) 2 0) * (… * rexp ((rate + 5e-2) ^ 2 / (4 * a) + -rate * |z.re| - 5e-2 * |z.re|)) * …) * rexp (strip_height c) ≤ 800 * strip_source_mass * rexp (strip_beyond (3 * c) 2 0 + (1 + 1 + 5e-2) * strip_height c) * … * rexp (-rate * |z.re|)
  simp only [mul_add, add_mul, exp_add, exp_sub, one_mul]
  --> ⊢ 800 * (rexp (5e-2 * |z.re|) * rexp (5e-2 * strip_height c)) * (rexp (strip_beyond (3 * c) 2 0) * (… * (rexp ((rate + 5e-2) ^ 2 / (4 * a)) * rexp (-rate * |z.re|) / rexp (5e-2 * |z.re|))) * …) * rexp (strip_height c) ≤ 800 * strip_source_mass * (rexp (strip_beyond (3 * c) 2 0) * (rexp (strip_height c) * rexp (strip_height c) * rexp (5e-2 * strip_height c))) * … * rexp (-rate * |z.re|)
  exact le_of_eq (by field)

namespace StripChecks

variable (H : StripChecks)
include H

/-- The error in the integral equation, tested against any orbital. -/
theorem norm_inner_residual_le :
    ‖⟪x, (1 + compress fun t => .exp (-complexPhase 0 (ofSpace t - y) * I) - 1) (dressedVec y) -
        complexVec y⟫‖ ≤
      strip_hole_error * (‖x‖ * ‖complexVec y‖) := by
  obtain ⟨hc, hY, hσ⟩ := H.strip
  --> hc : strip_hole_strip < strip_heights;  hY : 0 < strip_height strip_hole_strip
  --> hσ : 0 < strip_hole_rate
  obtain ⟨hβ, total⟩ := integral_exp_neg_mul_abs (σ := 0.02) (by norm_num)
  --> hβ : Integrable (fun x => rexp (-2e-2 * |x|)) volume
  --> total : ∫ (x : ℝ), rexp (-2e-2 * |x|) = 2 / 2e-2
  have step : 0 < strip_sphere_step := exp_pos _
  have size := norm_inner_sphereVec_le x y
  --> size : ∀ (r : ℝ), ‖⟪x, sphereVec r y⟫‖ ≤ ‖x‖ * ‖complexVec y‖
  have rule := Strip.midpoint_exp (N := strip_spheres)
    (C := ‖x‖ * ‖complexVec y‖ * strip_integrand 1 0 strip_hole_rate)
    (β := fun r =>
      ‖x‖ * ‖complexVec y‖ * (strip_integrand 0 strip_hole_strip 0.02 * exp (-0.02 * |r|)))
    (((Strip.of_entire (g := scattered) hY (by unfold scattered; fun_prop) (fun _ => rfl)
      fun _ _ => le_rfl).mul (strip_inner_sphereVec y hY x)).mono fun z hz => by
        --> z : ℂ;  hz : |z.im| < strip_height strip_hole_strip
        --> ⊢ ‖scattered z‖ * (‖x‖ * (rexp |z.im| * ‖complexVec y‖)) ≤ ‖x‖ * ‖complexVec y‖ * (strip_integrand 0 strip_hole_strip 2e-2 * rexp (-2e-2 * |z.re|))
        grw [← H.norm_scattered_le hc hz.le]; /-> ⊢ ‖scattered z‖ * (‖x‖ * (rexp |z.im| * ‖complexVec y‖)) ≤ ‖x‖ * ‖complexVec y‖ * (‖scattered z‖ * rexp |z.im|) -/ exact le_of_eq (by ring))
    ((hβ.const_mul _).const_mul _) (fun r => by
      --> r : ℝ  ⊢ scattered ↑(-r) * ⟪x, sphereVec (-r) y⟫ = scattered ↑r * ⟪x, sphereVec r y⟫
      rw [sphereVec, integral_dir_neg_smul (fun t => complexVec (y + ofSpace t))]
      --> ⊢ scattered ↑(-r) * ⟪x, ∫ (n : Dir), complexVec (y + ofSpace (r • ↑n)) ∂𝕊⟫ = scattered ↑r * ⟪x, sphereVec r y⟫
      simp [scattered, holeProfile_neg, sphereVec]) hσ step fun r hr => by
        --> r : ℝ;  hr : r ≥ strip_sphere_step * ↑strip_spheres
        --> ⊢ ‖scattered ↑r * ⟪x, sphereVec r y⟫‖ ≤ ‖x‖ * ‖complexVec y‖ * strip_integrand 1 0 strip_hole_rate * rexp (-(strip_hole_rate * r))
        have le := H.norm_scattered_le H.heights.1 (z := r)
          (by simpa using (H.atHeight_ofSpace 0).2) 1 strip_hole_rate
        --> le : ‖scattered ↑r‖ * rexp |(↑r).im| ≤ strip_integrand 1 0 strip_hole_rate * rexp (-strip_hole_rate * |(↑r).re|)
        grw [norm_mul, size, mul_comm, mul_assoc (_ * _)]
        --> ⊢ ‖x‖ * ‖complexVec y‖ * ‖scattered ↑r‖ ≤ ‖x‖ * ‖complexVec y‖ * (strip_integrand 1 0 strip_hole_rate * rexp (-(strip_hole_rate * r)))
        gcongr
        --> ⊢ ‖scattered ↑r‖ ≤ strip_integrand 1 0 strip_hole_rate * rexp (-(strip_hole_rate * r))
        simpa [abs_of_nonneg (le_trans (by positivity) hr)] using le
  -- The residual consists of the misfits of the sources and the error of that rule.
  have node (j) : midNode strip_sphere_step j = strip_sphere (j + 1) := by
    simp [midNode, strip_sphere]
  have centre : sphereVec (strip_sphere 0) y = complexVec y := by
    simp [sphereVec, strip_sphere, show ofSpace 0 = 0 from rfl]
  simp only [integral_const_mul, total, node] at rule
  refine le_of_eq_of_le (congrArg _ ?_) ((norm_add_le_of_le
    (norm_add_le_of_le (norm_mul_le_of_le (norm_le_strip_modulus (ofParts (strip_source 0) - 1))
        (size (strip_sphere 0)))
      (norm_sum_le_of_le (range strip_spheres) fun j _ => norm_mul_le_of_le
        (norm_le_strip_modulus (ofParts (strip_misfit (j + 1)))) (size (strip_sphere (j + 1)))))
    (norm_mul_le_of_le (Complex.norm_of_nonneg (r := 4 * π * ν) (by positivity [ν_pos])).le
      rule)).trans_eq ?_)
  --> ⊢ … = (ofParts (strip_source 0) - 1) * ⟪x, sphereVec (strip_sphere 0) y⟫ + ∑ b ∈ range strip_spheres, ofParts (strip_misfit (b + 1)) * ⟪x, sphereVec (strip_sphere (b + 1)) y⟫ + ↑(4 * π * ν) * ((∫ (x_1 : ℝ) in Set.Ioi 0, scattered ↑x_1 * ⟪x, sphereVec x_1 y⟫) - ↑strip_sphere_step * ∑ x_1 ∈ range strip_spheres, scattered ↑(strip_sphere (x_1 + 1)) * ⟪x, sphereVec (strip_sphere (x_1 + 1)) y⟫)
  · rw [inner_sub_right, add_apply, inner_add_right, inner_compress_dressedVec, one_apply_eq_self,
      dressedVec, inner_sum, sum_range_succ']
    --> ⊢ (∑ k ∈ range strip_spheres, ⟪x, ofParts (strip_source (k + 1)) • sphereVec (strip_sphere (k + 1)) y⟫ + ⟪x, ofParts (strip_source 0) • sphereVec (strip_sphere 0) y⟫ + ↑(4 * π * ν) * ∫ (r : ℝ) in Set.Ioi 0, scattered ↑r * ⟪x, sphereVec r y⟫) - ⟪x, complexVec y⟫ = …
    simp only [inner_smul_right, strip_misfit_eq, centre, add_mul, sum_add_distrib, mul_assoc,
      ← mul_sum]
    ring
  · simp only [strip_hole_error, strip_density_eq, ← sum_mul, ofParts, Complex.sub_re,
      Complex.sub_im, Complex.one_re, Complex.one_im, sub_zero, sharp_geometric, geomTail]
    ring

theorem hole_error_nonneg : 0 ≤ strip_hole_error :=
  nonneg_of_mul_nonneg_left
    ((norm_nonneg _).trans (H.norm_inner_residual_le (fermiVec 1 0) (ofSpace 0)))
    (by rw [complexVec_ofSpace, norm_fermiVec_eq]; /-> ⊢ 0 < √ν * √ν -/ positivity [ν_pos])

/-- **The certificate's hole is dressed.** -/
theorem dresses : Dresses (complexPhase 0) dressedHole strip_hole_error := fun y => by
  --> ⊢ Integrable (fun t => Complex.exp (-complexPhase 0 (ofSpace t - y) * I) - 1) volume ∧ ∃ v, (fermiProj 1) v = v ∧ (∀ (q : ComplexPoint), ⟪complexVec (star q), v⟫ = ↑ν * dressedHole (q - y)) ∧ ‖complexVec y - (1 + compress fun t => Complex.exp (-complexPhase 0 (ofSpace t - y) * I) - 1) v‖ ≤ strip_hole_error * ‖complexVec y‖
  refine ⟨isEntireField_endKick.integrable y, dressedVec y, ?_, inner_dressedVec y, ?_⟩
  --> ⊢ (fermiProj 1) (dressedVec y) = dressedVec y
  · simp only [dressedVec, map_sum, map_smul, map_sphereVec, fermiProj_complexVec]; /-> ⊢ ∑ x ∈ range (strip_spheres + 1), ofParts (strip_source x) • ∫ (n : Dir), complexVec (y + ofSpace (strip_sphere x • ↑n)) ∂𝕊 = ∑ i ∈ range (strip_spheres + 1), ofParts (strip_source i) • sphereVec (strip_sphere i) y -/ rfl
  --> ⊢ ‖complexVec y - … (dressedVec y)‖ ≤ strip_hole_error * ‖complexVec y‖
  rw [norm_sub_rev, ← innerSL_apply_norm ℂ]
  --> ⊢ ‖(innerSL ℂ) (… - complexVec y)‖ ≤ strip_hole_error * ‖complexVec y‖
  refine ContinuousLinearMap.opNorm_le_bound _ (by positivity [H.hole_error_nonneg]) fun x => ?_
  --> x : Orbital  ⊢ ‖((innerSL ℂ) …) x‖ ≤ strip_hole_error * ‖complexVec y‖ * ‖x‖
  exact (norm_inner_symm ..).trans_le ((H.norm_inner_residual_le x y).trans_eq (by ring))

end StripChecks

end Jellium.Sharp

end

end Jellium.Upper.Sharp.Strip.Hole

section Jellium.Upper.Sharp.Strip.Joint

/-!
# The two-body density matrix at complex ends

`joint` continues that matrix to an entire function. It is small if the dipoles are long, since each
hole is then far from the end that should fill it. We may dress either the first or the second ends.

Here we put the folder's bounds together, as `Sizes.py` does. The ends of the dipoles are `x, y` and
`u, v`. A *line* bounds the dressed hole of one end at another, a *sway* is that hole's residual,
and a *leg* is the cost of a free hole.

## Main statements

* `differentiable_joint` and `joint_ofDipole`: it is the entire continuation.
* `StripChecks.norm_joint_le_terms`: the bound for four complex ends.
* `StripChecks.norm_joint_le`: a simpler form, for a real second dipole.
-/

open MeasureTheory Real Finset Numerics Jellium.Math Jellium.Kick Jellium.Growth
open scoped Shortcuts ComplexConjugate

noncomputable section

namespace Jellium.Sharp

/-- The kick that two dipoles give to one sea, with the pair phases `s` and `t`. -/
def jointKick (s t : ℕ) (A B : ComplexEnds) (z : Space) : ℂ :=
  complexKick (complexPhase s) A z * complexKick (complexPhase t) B z

/-- The normalised two-body density matrix, summed over the second spin. -/
def joint (A B : ComplexEnds) : ℂ :=
  (ν⁻¹ ^ 2 : ℝ) * (pairPhase (complexPhase 0) A B *
      (doubleMoment (jointKick 0 0 A B) A B * seaDet 1 (jointKick 1 1 A B)) +
    pairPhase (complexPhase 1) A B *
      (complexMoment (jointKick 0 1 A B) A * complexMoment (jointKick 1 0 A B) B))

/-- The dressed hole of either end of the vector `p` is at most `line` at the other end. -/
def HasLine (p : ComplexPoint) (line : ℝ) : Prop :=
  ‖dressedHole p‖ ≤ line ∧ ‖dressedHole (star p)‖ ≤ line

/-- Bounds on the dressed holes along the two dipoles, and along the two lines of the exchange
term. -/
structure HasLines (first second cross back : ℝ) (A B : ComplexEnds) : Prop where
  first : HasLine (A.1 - A.2) first
  second : HasLine (B.1 - B.2) second
  cross : HasLine (A.1 - B.2) cross
  back : HasLine (B.1 - A.2) back

/-- The heights of the four ends of two dipoles, and their six links. -/
structure Layout (cx cy cu cv d e xx yy xy yx : ℕ) (A B : ComplexEnds) : Prop where
  first : Linked cx cy d A.1 A.2
  second : Linked cu cv e B.1 B.2
  fst : Linked cx cu xx A.1 B.1
  snd : Linked cy cv yy A.2 B.2
  cross : Linked cx cv xy A.1 B.2
  back : Linked cy cu yx A.2 B.1

/-- The dipole of the adjoint matrix element. -/
abbrev adjointEnds (A : ComplexEnds) : ComplexEnds := (star A.2, star A.1)

variable {A B : ComplexEnds} {p q : ComplexPoint} {c cx cy cu cv s t d e xx yy xy yx : ℕ}
  {line first second cross back Λ : ℝ} {u : Space → ℂ}

theorem Layout.comm (h : Layout cx cy cu cv d e xx yy xy yx A B) :
    Layout cu cv cx cy e d xx yy yx xy B A :=
  ⟨h.second, h.first, h.fst.symm, h.snd.symm, h.back.symm, h.cross.symm⟩

theorem Layout.adjoint (h : Layout cx cy cu cv d e xx yy xy yx A B) :
    Layout cy cx cv cu d e yy xx yx xy (adjointEnds A) (adjointEnds B) :=
  ⟨h.first.star.symm, h.second.star.symm, h.snd.star, h.fst.star, h.back.star, h.cross.star⟩

/-- A line depends only on the complex length. -/
theorem HasLine.congr (h : HasLine p line) (e : q.dot q = p.dot p) : HasLine q line := by
  simpa only [HasLine, dressedHole, ComplexPoint.length, dot_star_self, e] using h

theorem HasLine.adjoint (h : HasLine (p - q) line) : HasLine (star q - star p) line := by
  rw [← neg_sub, ← star_sub]
  --> ⊢ HasLine (-star (p - q)) line
  simpa only [HasLine, dressedHole, star_neg, ComplexPoint.length_neg, star_star] using h.symm

/-! ### Analyticity and symmetry -/

theorem jointKick_comm : jointKick s t A B = jointKick t s B A := funext fun _ => mul_comm ..

theorem integrable_jointKick (s t : ℕ) (A B : ComplexEnds) : Integrable (jointKick s t A B · - 1) :=
  ((continues_complexPhase s).kick_mul (continues_complexPhase t)).integrable (A, B)

/-- The density matrix is an entire function of the four ends. -/
theorem differentiable_joint :
    Differentiable ℂ fun p : ComplexEnds × ComplexEnds => joint p.1 p.2 := by
  have fst : Differentiable ℂ fun p : ComplexEnds × ComplexEnds => p.1 := differentiable_fst
  have snd : Differentiable ℂ fun p : ComplexEnds × ComplexEnds => p.2 := differentiable_snd
  have kick (s t) := (continues_complexPhase s).kick_mul (continues_complexPhase t)
  --> kick : ∀ (s t : ℕ), IsEntireField fun p t_1 => complexKick (complexPhase s) p.1 t_1 * complexKick (complexPhase t) p.2 t_1 - 1
  have phase (s) : Differentiable ℂ fun p : ComplexEnds × ComplexEnds =>
      pairPhase (complexPhase s) p.1 p.2 := by
    have := (continues_complexPhase s).differentiable; unfold pairPhase; /-> this : Differentiable ℂ (complexPhase s)  ⊢ Differentiable ℂ fun p => Complex.exp ((complexPhase s (p.2.1 - p.1.1) - complexPhase s (p.2.2 - p.1.2)) * Complex.I) -/ fun_prop
  have both := differentiable_sourceDet (kick 0 0)
    ((isEntireOp_sourceOp fst).add (isEntireOp_sourceOp snd))
  --> both : Differentiable ℂ fun x => sourceDet (fun t => complexKick (complexPhase 0) x.1 t * complexKick (complexPhase 0) x.2 t) (sourceOp x.1 + sourceOp x.2)
  have parallel :=
    (both.fun_sub (differentiable_sourceDet (kick 0 0) (isEntireOp_sourceOp fst))).fun_sub
        (differentiable_complexMoment (kick 0 0) snd)
      |>.fun_mul (differentiable_seaDet (kick 1 1))
  have opposite := (differentiable_complexMoment (kick 0 1) fst).fun_mul
    (differentiable_complexMoment (kick 1 0) snd)
  --> opposite : Differentiable ℂ fun i => complexMoment (fun t => complexKick (complexPhase 0) i.1 t * complexKick (complexPhase 1) i.2 t) i.1 * complexMoment (fun t => complexKick (complexPhase 1) i.1 t * complexKick (complexPhase 0) i.2 t) i.2
  exact (((phase 0).fun_mul parallel).fun_add ((phase 1).fun_mul opposite)).const_mul _

/-- For real ends, `joint` is the connected correlation plus twice the product of the two
coherences. The factor `2` is the sum over the spin of the second electron. -/
theorem joint_ofDipole (A B : Dipole) :
    joint (ofDipole A) (ofDipole B) =
      correlation dataPhase A B + 2 * (coherence dataPhase A * coherence dataPhase B) := by
  unfold joint jointKick
  simp (disch := decide) only [fun s => (continues_complexPhase s).kick_ofDipole, coherence,
    fun s => (continues_complexPhase s).pairPhase_ofDipole, doubleMoment_ofDipole, correlation,
    complexMoment_ofDipole, kickedConnected, kickedGamma₁, kickedGamma₂, Dipoles.bySpins,
    Fintype.sum_bool, ite_eq_left, ite_eq_right]
  push_cast
  ring

theorem complexKick_adjoint (x : Space) :
    complexKick (complexPhase s) (adjointEnds A) x = conj (complexKick (complexPhase s) A x) := by
  simp [complexKick, ← Complex.exp_conj, ← neg_mul, ← ((continues_complexPhase s).reflect _).2,
    star_ofSpace]

theorem jointKick_adjoint :
    jointKick s t (adjointEnds A) (adjointEnds B) = fun x => conj (jointKick s t A B x) := by
  ext; /-> x✝ : Space  ⊢ jointKick s t (adjointEnds A) (adjointEnds B) x✝ = (starRingEnd ℂ) (jointKick s t A B x✝) -/ simp only [jointKick, complexKick_adjoint, map_mul]

/-- The determinant and its minors are Hermitian. -/
theorem moments_adjoint (hu : Integrable (u · - 1)) :
    seaDet 1 (conj <| u ·) = conj (seaDet 1 u) ∧
    (∀ A, complexMoment (conj <| u ·) (adjointEnds A) = conj (complexMoment u A)) ∧
    ∀ A B, doubleMoment (conj <| u ·) (adjointEnds A) (adjointEnds B) =
      conj (doubleMoment u A B) := by
  have hops (A : ComplexEnds) : sourceOp (adjointEnds A) = star (sourceOp A) := by
    rw [sourceOp, sourceOp, star_star, star_ketBra]
  have det {K} (hK : IsTraceClass K) : sourceDet (conj <| u ·) (star K) = conj (sourceDet u K) := by
    rw [sourceDet, sourceDet, ← ((HasDet.one.add (traceLe_compress hu).1).add hK).fredholmDet_star,
      star_add, star_add, star_one, (isFrame_fermiVec 1).star_mixture hu]
    --> ⊢ fredholmDet ((1 + compress fun x => (starRingEnd ℂ) (u x) - 1) + star K) = fredholmDet ((1 + mixture volume (fermiVec 1) fun x => (starRingEnd ℂ) (u x - 1)) + star K)
    simp only [map_sub, map_one]
  have rank (A) : IsTraceClass (sourceOp A) := (traceLe_ketBra ..).1
  simp only [doubleMoment, complexMoment, ← sourceDet_zero, map_sub, ← det (rank _), ← det .zero,
    ← det ((rank _).add (rank _)), hops, star_add, star_zero, implies_true, and_self]

/-- The density matrix is Hermitian. -/
theorem joint_star (A B : ComplexEnds) :
    joint (adjointEnds A) (adjointEnds B) = conj (joint A B) := by
  have phase (s) : pairPhase (complexPhase s) (adjointEnds A) (adjointEnds B) =
      conj (pairPhase (complexPhase s) A B) := by
    simp [pairPhase, ← Complex.exp_conj, ← neg_mul, ← ((continues_complexPhase s).reflect _).2]
  simp only [joint, phase, jointKick_adjoint, map_add, map_mul, Complex.conj_ofReal,
    fun s t => moments_adjoint (integrable_jointKick s t A B)]

theorem overweight_conj : overweight (conj <| u ·) = overweight u := by
  simp only [overweight, Complex.norm_conj]

/-! ### The bound -/

theorem AtHeight.norm_complexVec_le (h : AtHeight c p) : ‖complexVec p‖ ≤ √ν * strip_free c := by
  rw [strip_free, ← sqrt_mul ν_pos.le, strip_density_eq, mul_div_cancel₀ _ ν_pos.ne']
  --> ⊢ ‖complexVec p‖ ≤ √(((2 * strip_height c + 1e-2 - 1) * rexp (2 * strip_height c + 1e-2) + (2 * strip_height c + 1e-2 + 1) * rexp (-(2 * strip_height c + 1e-2))) / (4 * π ^ 2 * (2 * strip_height c + 1e-2) ^ 3))
  exact le_sqrt_of_sq_le (norm_complexVec_sq_le h.2)

theorem AtHeight.one_le_free (h : AtHeight c p) : 1 ≤ strip_free c := by
  have real : AtHeight c (ofSpace 0) := ⟨h.1, le_trans (by simp [ComplexPoint.im_ofSpace]) h.2⟩
  exact (le_mul_iff_one_le_right (sqrt_pos.2 ν_pos)).1
    (le_trans (by rw [complexVec_ofSpace, norm_fermiVec_eq]) real.norm_complexVec_le)

/-- The cost of a free hole, from its plain and its weighted norm. -/
theorem AtHeight.hasLeg (h : AtHeight c p) {σ : ℝ} (pos : 0 ≤ σ)
    (le : DualLe (1 + overweight u) (complexVec p) (√ν * (strip_norm c + σ * (4 + σ) / 8))) :
    HasLeg u p (strip_leg c σ) := by
  have root := sqrt_pos.2 ν_pos
  --> root : 0 < √ν
  simpa only [mul_div_mul_left _ _ root.ne', mul_assoc, HasLeg, strip_leg] using
    le.borderCostLe_of_le (by positivity [h.one_le_free]) h.norm_complexVec_le
      (by gcongr; /-> ⊢ strip_free c ≤ strip_norm c + σ * (4 + σ) / 8 -/ exact le_add_of_le_of_nonneg (le_max_left ..) (by positivity))

theorem norm_jointKick {B : Dipole} (z : Space) :
    ‖jointKick s t A (ofDipole B) z‖ = ‖complexKick (complexPhase s) A z‖ := by
  rw [jointKick, norm_mul, (continues_complexPhase t).kick_ofDipole, dipoleKick, norm_cis, mul_one]

/-- By convexity, the magnification by a dipole is at most the mean of two clouds. -/
theorem abs_norm_kick_sub_one_le (s : ℕ) (A : ComplexEnds) (x : Space) :
    |‖complexKick (complexPhase s) A x‖ - 1| ≤
      (endCloud 2 s (ofSpace x - A.1) + endCloud 2 s (ofSpace x - A.2)) / 2 := by
  simp only [endCloud, strip_cloud_of, two_ne_zero, ite_false, exp_nat_mul]
  --> ⊢ … ≤ (|rexp |(complexPhase s (ofSpace x - A.1)).im| ^ 2 - 1| + |rexp |(complexPhase s (ofSpace x - A.2)).im| ^ 2 - 1|) / 2
  grw [complexKick, Complex.norm_exp, Complex.mul_I_re, Complex.sub_im,
    abs_exp_sub_one_le_of_le ((abs_neg _).trans_le (abs_sub _ _)), exp_add]
  --> ⊢ … * … - 1 ≤ (|rexp |(complexPhase s (ofSpace x - A.1)).im| ^ 2 - 1| + |rexp |(complexPhase s (ofSpace x - A.2)).im| ^ 2 - 1|) / 2
  generalize exp _ = a, exp |(complexPhase s (ofSpace x - A.2)).im| = b
  --> a b : ℝ  ⊢ a * b - 1 ≤ (|a ^ 2 - 1| + |b ^ 2 - 1|) / 2
  linarith [le_abs_self (a ^ 2 - 1), le_abs_self (b ^ 2 - 1), sq_nonneg (a - b)]

/-- The bound is the same if we reverse both dipoles. -/
theorem strip_size_swap :
    strip_size cx cy line d e xx yy xy yx = strip_size cy cx line d e yy xx yx xy := by
  have own (n) : strip_own cx cy n = strip_own cy cx n := by
    simp only [strip_own, strip_burden, strip_mutual, add_comm, or_comm]
  simp only [strip_size, strip_term, own]
  refine sum_congr rfl fun s _ => congr($(mul_comm ..) * |$(?_) * $(?_)|)
  --> s : ℕ;  x✝ : s ∈ range 2  ⊢ (long)
  · ring
  --> s : ℕ;  x✝ : s ∈ range 2  ⊢ (long)
  · simp only [strip_single, strip_double, min_comm, mul_comm (strip_leg ..) (strip_leg ..)]

namespace StripChecks

variable (H : StripChecks)
include H

theorem norm_dressedHole_le (hp : AtHeight c p) (hd : Reaches p d) :
    ‖dressedHole p‖ ≤ strip_line c d := (H.hole hp).beyond hd.le_layerOf

theorem hasLine (hp : AtHeight c p) (hd : Reaches p d) : HasLine p (strip_line c d) :=
  ⟨H.norm_dressedHole_le hp hd, H.norm_dressedHole_le hp.star (by simpa [Reaches] using hd)⟩

/-- A complex rotation of a real vector keeps its line. -/
theorem hasLine_of_rigid {x : Space} (h : p.dot p = (ofSpace x).dot (ofSpace x))
    (hd : Reaches (ofSpace x) d) : HasLine p (strip_line 0 d) :=
  (H.hasLine (H.atHeight_ofSpace x) hd).congr h

section Layout

variable (L : Layout cx cy cu cv d e xx yy xy yx A B) (hs : s < 2)
include L hs

/-- The hole at the second end of `A`, among the other three. -/
theorem solves :
    letI σ := strip_sway s cx cy cu cv d e xx yy xy yx
    Solves (jointKick 0 s A B) dressedHole A.2 σ ∧
    HasLeg (jointKick 0 s A B) A.2 (strip_leg cy σ) := by
  have other := (H.clash L.second hs hs).neg
  --> other : Clash (fun x => complexPhase s (ofSpace x - B.1)) (fun x => -complexPhase s (ofSpace x - B.2)) (strip_clash s s cu cv e)
  have own := other.add (H.clash L.fst two_pos hs) (H.clash L.cross two_pos hs).neg
  --> own : Clash (fun x => complexPhase 0 (ofSpace x - A.1)) ((fun x => complexPhase s (ofSpace x - B.1)) + fun x => -complexPhase s (ofSpace x - B.2)) ((1 + strip_clash s s cu cv e) * (strip_clash 0 s cx cu xx + strip_clash 0 s cx cv xy))
  have peak {c p s} (hp : AtHeight c p) (hs : s < 2) (x) :
      |(complexPhase s (ofSpace x - p)).im| ≤ _ :=
    (H.phase (hp.ofSpace_sub x) hs 2).beyond (Nat.zero_le _)
  --> peak : ∀ {c : ℕ} {p : ComplexPoint} {s : ℕ}, AtHeight c p → s < 2 → ∀ (x : Space), |(complexPhase s (ofSpace x - p)).im| ≤ strip_beyond (3 * c + s) 2 0
  let μ (c s : ℕ) := strip_beyond (3 * c + s) 2 0
  let δ (c s : ℕ) := exp ((μ cy 0 + 3 * μ c s) / 2) * (strip_hole_error * strip_free cy)
  have error := H.hole_error_nonneg
  --> error : 0 ≤ strip_hole_error
  have free := L.first.right.one_le_free
  --> free : 1 ≤ strip_free cy
  refine And.imp_right (And.elim L.first.right.hasLeg) <|
    H.dresses.solves (μ := μ cx 0 + (μ cu s + μ cv s) + μ cy 0) (δ := δ cx 0 + δ cu s + δ cv s)
      (integrable_jointKick ..) (fun x => ?_)
      (own.sees (H.sees L.first.symm two_pos) (other.sees (H.sees L.back hs) (H.sees L.snd hs).neg))
      ((H.outerNormLe_weighted L.first.right).mono (le_max_right ..)) (le_max_of_le_left free)
      (fun x => ?_) ?_ ?_
  --> x : Space
  --> ⊢ jointKick 0 s A B x = Complex.exp ((((fun x => complexPhase 0 (ofSpace x - A.1)) + ((fun x => complexPhase s (ofSpace x - B.1)) + fun x => -complexPhase s (ofSpace x - B.2))) x - complexPhase 0 (ofSpace x - A.2)) * Complex.I)
  · simp only [jointKick, complexKick, ← Complex.exp_add, Pi.add_apply]; /-> ⊢ Complex.exp ((complexPhase 0 (ofSpace x - A.1) - complexPhase 0 (ofSpace x - A.2)) * Complex.I + (complexPhase s (ofSpace x - B.1) - complexPhase s (ofSpace x - B.2)) * Complex.I) = Complex.exp ((complexPhase 0 (ofSpace x - A.1) + (complexPhase s (ofSpace x - B.1) + -complexPhase s (ofSpace x - B.2)) - complexPhase 0 (ofSpace x - A.2)) * Complex.I) -/ ring_nf
  --> x : Space
  --> ⊢ |(((fun x => complexPhase 0 (ofSpace x - A.1)) + ((fun x => complexPhase s (ofSpace x - B.1)) + fun x => -complexPhase s (ofSpace x - B.2))) x - complexPhase 0 (ofSpace x - A.2)).im| ≤ μ cx 0 + (μ cu s + μ cv s) + μ cy 0
  · simp only [Pi.add_apply, Complex.add_im, Complex.sub_im, Complex.neg_im]
    --> ⊢ |(complexPhase 0 (ofSpace x - A.1)).im + ((complexPhase s (ofSpace x - B.1)).im + -(complexPhase s (ofSpace x - B.2)).im) - (complexPhase 0 (ofSpace x - A.2)).im| ≤ μ cx 0 + (μ cu s + μ cv s) + μ cy 0
    grw [abs_sub, abs_add_le, abs_add_le, abs_neg, peak L.first.left two_pos,
      peak L.first.right two_pos, peak L.second.left hs, peak L.second.right hs]
  --> ⊢ rexp ((μ cx 0 + (μ cu s + μ cv s) + μ cy 0) / 2) * (strip_hole_error * ‖complexVec A.2‖) ≤ √ν * (δ cx 0 + δ cu s + δ cv s)
  · -- The end with the largest imaginary part pays for the error of the dressed hole.
    have le (a b c m : ℝ) : exp ((a + (b + c) + m) / 2) ≤
        exp ((m + 3 * a) / 2) + exp ((m + 3 * b) / 2) + exp ((m + 3 * c) / 2) := by
      grw [← max_le_add_of_nonneg (by positivity) (exp_nonneg _),
        ← max_le_add_of_nonneg (exp_nonneg _) (exp_nonneg _)]
      --> ⊢ rexp ((a + (b + c) + m) / 2) ≤ max (max (rexp ((m + 3 * a) / 2)) (rexp ((m + 3 * b) / 2))) (rexp ((m + 3 * c) / 2))
      simp only [le_max_iff, exp_le_exp]; /-> ⊢ ((a + (b + c) + m) / 2 ≤ (m + 3 * a) / 2 ∨ (a + (b + c) + m) / 2 ≤ (m + 3 * b) / 2) ∨ (a + (b + c) + m) / 2 ≤ (m + 3 * c) / 2 -/ grind
    grw [L.first.right.norm_complexVec_le, le]
    --> ⊢ (rexp ((μ cy 0 + 3 * μ cx 0) / 2) + rexp ((μ cy 0 + 3 * μ cu s) / 2) + rexp ((μ cy 0 + 3 * μ cv s) / 2)) * (strip_hole_error * (√ν * strip_free cy)) ≤ √ν * (δ cx 0 + δ cu s + δ cv s)
    exact le_of_eq (by ring)
  --> ⊢ (1 + (1 + strip_clash s s cu cv e) * (strip_clash 0 s cx cu xx + strip_clash 0 s cx cv xy)) * (√(strip_pair 0 0 0 cy cx d) + (1 + strip_clash s s cu cv e) * (√(strip_pair 0 0 s cy cu yx) + √(strip_pair 0 0 s cy cv yy))) + 2 * (δ cx 0 + δ cu s + δ cv s) ≤ strip_sway s cx cy cu cv d e xx yy xy yx
  · have le {x y a b c A B C : ℝ} (_ : 0 ≤ x) (hy : 0 ≤ y) (_ : 0 ≤ A) (_ : 0 ≤ B) (_ : 0 ≤ C) :
        (1 + y) * (a + (1 + x) * (b + c)) + 2 * (A + B + C) ≤
          (1 + y) * (a + 2 * A + (1 + x) * (b + 2 * B + (c + 2 * C))) := by
      rw [← sub_nonneg]; ring_nf; /-> ⊢ 0 ≤ y * A * 2 + y * x * B * 2 + y * x * C * 2 + y * B * 2 + y * C * 2 + x * B * 2 + x * C * 2 -/ positivity
    exact le other.nonneg own.nonneg (by positivity) (by positivity) (by positivity)

/-- How much two dipoles magnify a sea. -/
theorem integral_jointKick_le (ht : t < 2) :
    ν * ∫ x, ‖jointKick s t A B x‖ - 1 ≤
      strip_burden 0 s cx cy d + strip_burden 0 t cu cv e +
        (strip_mutual 2 s t cx cu xx + strip_mutual 2 s t cy cv yy +
          strip_mutual 2 s t cx cv xy + strip_mutual 2 s t cy cu yx) / 4 := by
  have pair {c c' n p q} (h : Linked c c' n p q) := H.integralLe_mutual h hs ht one_lt_two
  --> pair : ∀ {c c' n : ℕ} {p q : ComplexPoint}, Linked c c' n p q → IntegralLe (fun x => endCloud (1 + 1) s (ofSpace x - p) * endCloud (1 + 1) t (ofSpace x - q)) (strip_mutual (1 + 1) s t c c' n / ν)
  obtain ⟨G, hG, le, total⟩ :=
    (((pair L.fst).add (pair L.snd)).add (pair L.cross)).add (pair L.back)
  --> G : Space → ℝ;  hG : Integrable G volume
  --> le : ∀ (t_1 : Space), (fun t_2 => endCloud (1 + 1) s (ofSpace t_2 - A.1) * endCloud (1 + 1) t (ofSpace t_2 - B.1) + endCloud (1 + 1) s (ofSpace t_2 - A.2) * endCloud (1 + 1) t (ofSpace t_2 - B.2) + endCloud (1 + 1) s (ofSpace t_2 - A.1) * endCloud (1 + 1) t (ofSpace t_2 - B.2) + endCloud (1 + 1) s (ofSpace t_2 - A.2) * endCloud (1 + 1) t (ofSpace t_2 - B.1)) t_1 ≤ G t_1
  --> total : ∫ (t : Space), G t ≤ strip_mutual (1 + 1) s t cx cu xx / ν + strip_mutual (1 + 1) s t cy cv yy / ν + strip_mutual (1 + 1) s t cx cv xy / ν + strip_mutual (1 + 1) s t cy cu yx / ν
  have hi (s A) := integrable_norm_sub_one ((continues_complexPhase s).kick.integrable A)
  --> hi : ∀ (s : ℕ) (A : ComplexEnds), Integrable (fun x => ‖complexKick (complexPhase s) A x‖ - 1) volume
  simp only [← add_div, le_div_iff₀' ν_pos] at total
  --> total : ν * ∫ (t : Space), G t ≤ strip_mutual (1 + 1) s t cx cu xx + strip_mutual (1 + 1) s t cy cv yy + strip_mutual (1 + 1) s t cx cv xy + strip_mutual (1 + 1) s t cy cu yx
  grw [← H.integral_le_burden L.first hs two_pos, ← H.integral_le_burden L.second ht two_pos,
    ← total]
  --> ⊢ … ≤ ((ν * ∫ (t : Space), ‖complexKick (complexPhase s) (A.1, A.2) t‖ ^ (0 + 1) - 1) + ν * ∫ (t_1 : Space), ‖complexKick (complexPhase t) (B.1, B.2) t_1‖ ^ (0 + 1) - 1) + (ν * ∫ (t : Space), G t) / 4
  simp only [zero_add, pow_one, mul_div_assoc, ← mul_add, ← integral_div]
  --> ⊢ … ≤ ν * (((∫ (t : Space), … - 1) + ∫ (t_1 : Space), … - 1) + ∫ (a : Space), G a / 4)
  rw [← integral_add (hi ..) (hi ..), ← integral_add ((hi ..).fun_add (hi ..)) (hG.div_const 4)]
  --> ⊢ … ≤ ν * ∫ (a : Space), ‖complexKick (complexPhase s) (A.1, A.2) a‖ - 1 + (‖complexKick (complexPhase t) (B.1, B.2) a‖ - 1) + G a / 4
  refine mul_le_mul_of_nonneg_left
    (integral_mono (integrable_norm_sub_one (integrable_jointKick ..))
      (((hi ..).add (hi ..)).add (hG.div_const 4)) fun x => ?_) ν_pos.le
  --> x : Space
  --> ⊢ ‖jointKick s t A B x‖ - 1 ≤ ‖complexKick (complexPhase s) (A.1, A.2) x‖ - 1 + (‖complexKick (complexPhase t) (B.1, B.2) x‖ - 1) + G x / 4
  have both := le_of_abs_le
    (norm_mul_le_of_le (α := ℝ) (abs_norm_kick_sub_one_le s A x) (abs_norm_kick_sub_one_le t B x))
  --> both : (‖complexKick (complexPhase s) A x‖ - 1) * (‖complexKick (complexPhase t) B x‖ - 1) ≤ (endCloud 2 s (ofSpace x - A.1) + endCloud 2 s (ofSpace x - A.2)) / 2 * ((endCloud 2 t (ofSpace x - B.1) + endCloud 2 t (ofSpace x - B.2)) / 2)
  simp only [jointKick, norm_mul]
  --> ⊢ ‖complexKick (complexPhase s) A x‖ * ‖complexKick (complexPhase t) B x‖ - 1 ≤ …
  linarith [le x]

/-- The free hole at the first end of `A` is that at the second end of its adjoint. -/
theorem hasLegs :
    letI σ := strip_sway s cx cy cu cv d e xx yy xy yx
    HasLegs (jointKick 0 s A B) dressedHole A
      (strip_leg cx (strip_sway s cy cx cv cu d e yy xx yx xy)) (strip_leg cy σ) σ :=
  ⟨by simpa only [HasLeg, jointKick_adjoint, overweight_conj] using (H.solves L.adjoint hs).2,
    (H.solves L hs).2, (H.solves L hs).1⟩

/-- One line. To dress its first end, we pass to the adjoint. -/
theorem norm_complexMoment_le_single (h : ν * ∫ x, ‖jointKick 0 s A B x‖ - 1 ≤ Λ)
    (hl : HasLine (A.1 - A.2) line) :
    ‖complexMoment (jointKick 0 s A B) A‖ ≤
      ν * exp Λ * strip_single cx cy (strip_sway s cy cx cv cu d e yy xx yx xy)
        (strip_sway s cx cy cu cv d e xx yy xy yx) line := by
  have le := norm_complexMoment_le_line (traceDominates_overweight (integrable_jointKick ..) h)
    (H.hasLegs L hs) hl.1
  --> le : ‖complexMoment (jointKick 0 s A B) A‖ ≤ ν * rexp Λ * (strip_leg cx (strip_sway s cy cx cv cu d e yy xx yx xy) * strip_leg cy (strip_sway s cx cy cu cv d e xx yy xy yx)) ∧ ‖complexMoment (jointKick 0 s A B) A‖ ≤ ν * rexp Λ * (line + strip_leg cx (strip_sway s cy cx cv cu d e yy xx yx xy) * strip_sway s cx cy cu cv d e xx yy xy yx)
  have le' := norm_complexMoment_le_line (Λ := Λ)
    (traceDominates_overweight (integrable_jointKick ..) (by simpa [jointKick_adjoint]))
    (H.hasLegs L.adjoint hs) hl.adjoint.1
  --> le' : ‖complexMoment (jointKick 0 s (adjointEnds A) (adjointEnds B)) (adjointEnds A)‖ ≤ ν * rexp Λ * (strip_leg cy (strip_sway s cx cy cu cv d e xx yy xy yx) * strip_leg cx (strip_sway s cy cx cv cu d e yy xx yx xy)) ∧ ‖complexMoment (jointKick 0 s (adjointEnds A) (adjointEnds B)) (adjointEnds A)‖ ≤ ν * rexp Λ * (line + strip_leg cy (strip_sway s cx cy cu cv d e xx yy xy yx) * strip_sway s cy cx cv cu d e yy xx yx xy)
  rw [jointKick_adjoint, (moments_adjoint (integrable_jointKick ..)).2.1, Complex.norm_conj] at le'
  --> le' : ‖complexMoment (jointKick 0 s A B) A‖ ≤ … ∧ ‖complexMoment (jointKick 0 s A B) A‖ ≤ …
  simp only [← div_le_iff₀' (by positivity [ν_pos] : 0 < ν * exp Λ)] at le le' ⊢
  --> le : … / (ν * rexp Λ) ≤ … * … ∧ … / (ν * rexp Λ) ≤ line + …
  --> le' : … / (ν * rexp Λ) ≤ … * … ∧ … / (ν * rexp Λ) ≤ line + …  ⊢ … / (ν * rexp Λ) ≤ …
  exact le_min le.1 (le_min le.2 le'.2)

omit hs

/-- Two lines in the same sea. -/
theorem norm_doubleMoment_le_double (h : ν * ∫ x, ‖jointKick 0 0 A B x‖ - 1 ≤ Λ)
    (hl : HasLines first second cross back A B) :
    ‖doubleMoment (jointKick 0 0 A B) A B‖ ≤
      ν ^ 2 * exp Λ * strip_double cx cy cu cv (strip_sway 0 cy cx cv cu d e yy xx yx xy)
        (strip_sway 0 cx cy cu cv d e xx yy xy yx) (strip_sway 0 cv cu cy cx e d yy xx xy yx)
        (strip_sway 0 cu cv cx cy e d xx yy yx xy) first second cross back := by
  have le := norm_doubleMoment_le_lines (traceDominates_overweight (integrable_jointKick ..) h)
    (H.hasLegs L two_pos) hl.first.1
    (jointKick_comm ▸ H.hasLegs L.comm two_pos) hl.second.1 hl.cross.1 hl.back.1
  have le' := norm_doubleMoment_le_lines (Λ := Λ) (B := adjointEnds B)
    (traceDominates_overweight (integrable_jointKick ..) (by simpa [jointKick_adjoint]))
    (H.hasLegs L.adjoint two_pos) hl.first.adjoint.1
    (jointKick_comm ▸ H.hasLegs L.adjoint.comm two_pos)
    hl.second.adjoint.1 hl.back.adjoint.1 hl.cross.adjoint.1
  rw [jointKick_adjoint, (moments_adjoint (integrable_jointKick ..)).2.2, Complex.norm_conj] at le'
  simp only [← div_le_iff₀' (by positivity [ν_pos] : 0 < ν ^ 2 * exp Λ)] at le le' ⊢
  --> ⊢ … / (ν ^ 2 * rexp Λ) ≤ …
  exact le_min le.1 (le_min le.2 le'.2)

/-- **The size of the density matrix**, with its two pair phases left exact. -/
theorem norm_joint_le_terms (hl : HasLines first second cross back A B) :
    ‖joint A B‖ ≤ ∑ s ∈ range 2, ‖pairPhase (complexPhase s) A B‖ *
      strip_term s cx cy cu cv d e xx yy xy yx first second cross back := by
  have load (s t) (hs : s < 2) (ht : t < 2) := H.integral_jointKick_le L hs ht
  --> load : ∀ (s t : ℕ), s < 2 → t < 2 → ν * ∫ (x : Space), ‖jointKick s t A B x‖ - 1 ≤ strip_burden 0 s cx cy d + strip_burden 0 t cu cv e + (strip_mutual 2 s t cx cu xx + strip_mutual 2 s t cy cv yy + strip_mutual 2 s t cx cv xy + strip_mutual 2 s t cy cu yx) / 4
  have double := H.norm_doubleMoment_le_double L (load 0 0 two_pos two_pos) hl
  have idle := (traceDominates_overweight (integrable_jointKick ..)
    (load 1 1 one_lt_two one_lt_two)).norm_det_le
  --> idle : ‖fredholmDet (1 + compress fun x => jointKick 1 1 A B x - 1)‖ ≤ rexp (strip_burden 0 1 cx cy d + strip_burden 0 1 cu cv e + (strip_mutual 2 1 1 cx cu xx + strip_mutual 2 1 1 cy cv yy + strip_mutual 2 1 1 cx cv xy + strip_mutual 2 1 1 cy cu yx) / 4)
  have up := H.norm_complexMoment_le_single L one_lt_two (load 0 1 two_pos one_lt_two) hl.first
  --> up : ‖complexMoment (jointKick 0 1 A B) A‖ ≤ ν * rexp (strip_burden 0 0 cx cy d + strip_burden 0 1 cu cv e + (strip_mutual 2 0 1 cx cu xx + strip_mutual 2 0 1 cy cv yy + strip_mutual 2 0 1 cx cv xy + strip_mutual 2 0 1 cy cu yx) / 4) * strip_single cx cy (strip_sway 1 cy cx cv cu d e yy xx yx xy) (strip_sway 1 cx cy cu cv d e xx yy xy yx) first
  have down := H.norm_complexMoment_le_single L.comm one_lt_two
    (le_trans (by rw [jointKick_comm]) (load 1 0 one_lt_two two_pos)) hl.second
  --> down : ‖complexMoment (jointKick 0 1 B A) B‖ ≤ ν * rexp (strip_burden 0 1 cx cy d + strip_burden 0 0 cu cv e + (strip_mutual 2 1 0 cx cu xx + strip_mutual 2 1 0 cy cv yy + strip_mutual 2 1 0 cx cv xy + strip_mutual 2 1 0 cy cu yx) / 4) * strip_single cu cv (strip_sway 1 cv cu cy cx e d yy xx xy yx) (strip_sway 1 cu cv cx cy e d xx yy yx xy) second
  rw [← add_zero (1 + _), ← sourceDet, sourceDet_zero] at idle
  --> idle : ‖seaDet 1 (jointKick 1 1 A B)‖ ≤ …
  rw [jointKick_comm] at down
  -- Now multiply the bounds, for equal and for opposite spins.
  --> down : ‖complexMoment (jointKick 1 0 A B) B‖ ≤ …
  refine (norm_mul_le_of_le (Complex.norm_of_nonneg (sq_nonneg _)).le
    (norm_add_le_of_le (norm_mul_le_of_le le_rfl (norm_mul_le_of_le double idle))
      (norm_mul_le_of_le le_rfl (norm_mul_le_of_le up down)))).trans_eq ?_
  have := ν_pos
  --> this : 0 < ν  ⊢ (long)
  simp only [sum_range_succ, sum_range_zero, zero_add, strip_term, strip_own, strip_cross, add_div,
    exp_add, ite_true, one_ne_zero, ite_false, Nat.sub_zero, Nat.sub_self]
  field_simp

end Layout

/-! ### A real second dipole, and distances without slants -/

theorem linked_apart (hp : AtHeight cx p) (hq : AtHeight cy q) (h : Reaches (p - q) d) :
    Linked cx cy (strip_apart d) p q :=
  H.linked hp hq (le_trans (by push_cast; linarith) (pow_le_pow_left₀ (by positivity) h 2))
    (slants_of_le (by simp)) (slants_of_le (by simp))

theorem integral_norm_kick_le (hp : AtHeight cx p) (hs : s < 2) (hq : AtHeight cy q)
    (hd : Reaches (p - q) d) {power : ℕ} (h : power < 2) :
    ν * ∫ t, ‖complexKick (complexPhase s) (p, q) t‖ ^ (power + 1) - 1 ≤
      strip_load power s cx cy d :=
  H.integral_le_burden (H.linked_apart hp hq hd) hs h

/-- The size from the heights of two ends, and the six real distances. -/
theorem norm_joint_le {B : Dipole} (hx : AtHeight cx A.1) (hy : AtHeight cy A.2)
    (hd : Reaches (A.1 - A.2) d) (he : Reaches (ofSpace B.1 - ofSpace B.2) e)
    (hxx : Reaches (A.1 - ofSpace B.1) xx) (hyy : Reaches (A.2 - ofSpace B.2) yy)
    (hxy : Reaches (A.1 - ofSpace B.2) xy) (hyx : Reaches (A.2 - ofSpace B.1) yx)
    (hl : HasLine (A.1 - A.2) line) :
    ‖joint A (ofDipole B)‖ ≤ strip_size cx cy line d e xx yy xy yx := by
  have real := H.atHeight_ofSpace
  --> real : ∀ (x : Space), AtHeight 0 (ofSpace x)
  have link {c p x g} (hp : AtHeight c p) := H.linked_apart (d := g) hp (real x)
  --> link : ∀ {c : ℕ} {p : ComplexPoint} {x : Space} {g : ℕ}, AtHeight c p → Reaches (p - ofSpace x) g → Linked c 0 (strip_apart g) p (ofSpace x)
  have contact {c p x g s} (hp : AtHeight c p) (h : Reaches (p - ofSpace x) g) (hs : s ∈ range 2) :
      |(complexPhase s (ofSpace x - p)).im| ≤ _ :=
    (H.phase (hp.ofSpace_sub x) (mem_range.1 hs) 2).beyond
      ((min_le_left _ strip_last).trans h.symm.le_layerOf)
  --> contact : ∀ {c : ℕ} {p : ComplexPoint} {x : Space} {g s : ℕ}, AtHeight c p → Reaches (p - ofSpace x) g → s ∈ range 2 → |(complexPhase s (ofSpace x - p)).im| ≤ strip_beyond (3 * c + s) 2 (min (4 * g) strip_last)
  grw [H.norm_joint_le_terms (B := ofDipole B)
    ⟨H.linked_apart hx hy hd, link (real _) he, link hx hxx, link hy hyy, link hx hxy, link hy hyx⟩
    ⟨hl, H.hasLine ((real _).sub_ofSpace _) he, H.hasLine (hx.sub_ofSpace _) hxy,
      H.hasLine (hy.ofSpace_sub _) hyx.symm⟩]
  --> ⊢ ∑ s ∈ range 2, ‖pairPhase (complexPhase s) A (ofDipole B)‖ * strip_term s cx cy 0 0 (strip_apart d) (strip_apart e) (strip_apart xx) (strip_apart yy) (strip_apart xy) (strip_apart yx) line (strip_line 0 e) (strip_line cx xy) (strip_line cy yx) ≤ …
  refine sum_le_sum fun s hs => ?_
  --> s : ℕ;  hs : s ∈ range 2
  --> ⊢ … ≤ strip_contact s cx xx * strip_contact s cy yy * |strip_term s cx cy 0 0 (strip_apart d) (strip_apart e) (strip_apart xx) (strip_apart yy) (strip_apart xy) (strip_apart yx) line (strip_line 0 e) (strip_line cx xy) (strip_line cy yx)|
  refine (mul_le_mul_of_nonneg_left (le_abs_self _) (norm_nonneg _)).trans
    (mul_le_mul_of_nonneg_right ?_ (abs_nonneg _))
  --> ⊢ ‖pairPhase (complexPhase s) A (ofDipole B)‖ ≤ strip_contact s cx xx * strip_contact s cy yy
  simp only [strip_contact, strip_swell, one_ne_zero, ite_false, sub_add_cancel, Nat.cast_one,
    one_mul]
  --> ⊢ … ≤ rexp (strip_beyond (3 * cx + s) 2 (min (4 * xx) strip_last)) * rexp (strip_beyond (3 * cy + s) 2 (min (4 * yy) strip_last))
  grw [← exp_add, ← contact hx hxx hs, ← contact hy hyy hs, ← abs_sub, ← neg_le_abs]
  --> ⊢ … ≤ rexp (-((complexPhase s (ofSpace B.1 - A.1)).im - (complexPhase s (ofSpace B.2 - A.2)).im))
  exact norm_cexp_le (Complex.mul_I_re _).le

end StripChecks

end Jellium.Sharp

end

end Jellium.Upper.Sharp.Strip.Joint

section Jellium.Upper.Sharp.Strip.Frames

/-!
# Complex rigid motions

An entire function of two dipoles that doesn't change under real motions doesn't change under
complex ones either. Our bounds do, since they grow quickly with the imaginary parts of the ends. So
if one dipole has moved by an imaginary step, it pays to move both of them half the way back.

The main statement, `isRigid_flow`, covers translations by a complex distance and rotations by a
complex angle.
-/

open Jellium.Math Jellium.Kick
open Jellium.Dipoles (RigidMotion)
open scoped Shortcuts

namespace Jellium.Sharp

/-- An entire function of two dipoles, which depends only on their relative position. -/
structure IsRelative (F : ComplexEnds → ComplexEnds → ℂ) : Prop where
  entire : Differentiable ℂ fun p : ComplexEnds × ComplexEnds => F p.1 p.2
  motion (g : RigidMotion) (A B : Space × Space) :
    F (ofDipole (g A.1, g A.2)) (ofDipole (g B.1, g B.2)) = F (ofDipole A) (ofDipole B)

/-- A map of complex space that keeps every entire function of the relative position of two
dipoles. -/
def IsRigid (g : ComplexPoint → ComplexPoint) : Prop :=
  ∀ F, IsRelative F → ∀ A B : ComplexEnds, F (A.map g g) (B.map g g) = F A B

variable {g g' : ComplexPoint → ComplexPoint}

theorem IsRigid.comp (h : IsRigid g) (h' : IsRigid g') : IsRigid (g ∘ g') := fun F hF A B =>
  (h F hF (A.map g' g') (B.map g' g')).trans (h' F hF A B)

/-- A rigid map keeps the complex distances. -/
theorem IsRigid.dot (h : IsRigid g) (p q : ComplexPoint) :
    (g p - g q).dot (g p - g q) = (p - q).dot (p - q) :=
  h (fun A _ => (A.1 - A.2).dot (A.1 - A.2))
    ⟨by unfold ComplexPoint.dot; fun_prop, fun m A _ => by
      --> ⊢ ((ofDipole (m A.1, m A.2)).1 - (ofDipole (m A.1, m A.2)).2).dot ((ofDipole (m A.1, m A.2)).1 - (ofDipole (m A.1, m A.2)).2) = ((ofDipole A).1 - (ofDipole A).2).dot ((ofDipole A).1 - (ofDipole A).2)
      simp only [ofDipole, ← ofSpace_sub, ComplexPoint.dot_ofSpace_self, ← dist_eq_norm,
        m.dist_map]⟩ (p, q) 0

/-- **An entire family of real motions** is rigid at complex parameters too. -/
theorem isRigid_flow {g : ℂ → ComplexPoint → ComplexPoint}
    (hg : Differentiable ℂ fun p : _ × _ => g p.1 p.2)
    (real : ∀ t : ℝ, ∃ m : RigidMotion, ∀ x, g t (ofSpace x) = ofSpace (m x)) (z : ℂ) :
    IsRigid (g z) := by
  rintro F ⟨hF, motion⟩ ⟨x, y⟩ ⟨u, v⟩
  --> F : ComplexEnds → ComplexEnds → ℂ;  hF : Differentiable ℂ fun p => F p.1 p.2
  --> motion : ∀ (g : RigidMotion) (A B : Space × Space), F (ofDipole (g A.1, g A.2)) (ofDipole (g B.1, g B.2)) = F (ofDipole A) (ofDipole B)
  --> x y u v : ComplexPoint
  --> ⊢ F (Prod.map (g z) (g z) (x, y)) (Prod.map (g z) (g z) (u, v)) = F (x, y) (u, v)
  simp only [Prod.map_apply]
  -- By the identity theorem, we may take each end to be real, and then the parameter.
  --> ⊢ F (g z x, g z y) (g z u, g z v) = F (x, y) (u, v)
  revert x
  --> ⊢ ∀ (x : ComplexPoint), F (g z x, g z y) (g z u, g z v) = F (x, y) (u, v)
  refine eq_of_ofSpace (by fun_prop) (by fun_prop) fun x => ?_
  --> x : Space  ⊢ F (g z (ofSpace x), g z y) (g z u, g z v) = F (ofSpace x, y) (u, v)
  revert y
  --> ⊢ ∀ (y : ComplexPoint), F (g z (ofSpace x), g z y) (g z u, g z v) = F (ofSpace x, y) (u, v)
  refine eq_of_ofSpace (by fun_prop) (by fun_prop) fun y => ?_
  --> y : Space  ⊢ F (g z (ofSpace x), g z (ofSpace y)) (g z u, g z v) = F (ofSpace x, ofSpace y) (u, v)
  revert u
  --> ⊢ ∀ (u : ComplexPoint), F (g z (ofSpace x), g z (ofSpace y)) (g z u, g z v) = F (ofSpace x, ofSpace y) (u, v)
  refine eq_of_ofSpace (by fun_prop) (by fun_prop) fun u => ?_
  --> u : Space
  --> ⊢ F (g z (ofSpace x), g z (ofSpace y)) (g z (ofSpace u), g z v) = F (ofSpace x, ofSpace y) (ofSpace u, v)
  revert v
  --> ⊢ ∀ (v : ComplexPoint), …
  refine eq_of_ofSpace (by fun_prop) (by fun_prop) fun v => ?_
  --> v : Space
  --> ⊢ F (g z (ofSpace x), g z (ofSpace y)) (g z (ofSpace u), g z (ofSpace v)) = F (ofSpace x, ofSpace y) (ofSpace u, ofSpace v)
  obtain ⟨p, rfl⟩ : ∃ p : ComplexPoint, p 0 = z := ⟨fun _ => z, rfl⟩
  --> ⊢ F (g (p 0) (ofSpace x), g (p 0) (ofSpace y)) (g (p 0) (ofSpace u), g (p 0) (ofSpace v)) = …
  revert p
  --> ⊢ ∀ (p : ComplexPoint), …
  refine eq_of_ofSpace (by fun_prop) (by fun_prop) fun t => ?_
  --> t : Space
  --> ⊢ F (g (ofSpace t 0) (ofSpace x), g (ofSpace t 0) (ofSpace y)) (g (ofSpace t 0) (ofSpace u), g (ofSpace t 0) (ofSpace v)) = …
  obtain ⟨m, e⟩ := real (t 0)
  --> m : RigidMotion;  e : ∀ (x : Space), g (↑(t.ofLp 0)) (ofSpace x) = ofSpace (m x)
  simp only [show ofSpace t 0 = t 0 from rfl, e]
  --> ⊢ F (ofSpace (m x), ofSpace (m y)) (ofSpace (m u), ofSpace (m v)) = …
  exact motion m (x, y) (u, v)

end Jellium.Sharp

end Jellium.Upper.Sharp.Strip.Frames

section Jellium.Upper.Sharp.Strip.Sharing

/-!
# Two complex kicks, with a weight for the pairs that they share

The amplitude for one shared pair is the derivative of a determinant in which every shared pair has
the weight `z`. That determinant is entire, and the same in every frame. For `|z| ≤ 1` it is at most
the product of the norms of the two kicked seas.

Its operator is `P u (P + z Q) v P`. So `z = 0` gives the product of the separate determinants, and
`z = 1` the joint one. We use it to continue the long-range terms to complex ends, where `T[u]` may
have no inverse.

## Main statements

* `deriv_det_sharing`: the derivative.
* `differentiable_det_sharing`, `det_sharing_motion` and `norm_det_sharing_le`: the three
  properties.
-/

open MeasureTheory Real Finset Filter Topology Jellium.Math Jellium.Kick Jellium.Growth
open Jellium.Dipoles (RigidMotion IsTransported transport transport_transport_symm
  isTransported_toeplitz integral_motion measurePreserving_motion memLp_motion)
open scoped Shortcuts ComplexConjugate ComplexInnerProductSpace

noncomputable section

namespace Jellium.Sharp

variable {E : Type*} [NormedAddCommGroup E] [NormedSpace ℂ E] {u v : Space → ℂ} {z : ℂ}

/-! ### General lemmas -/

/-- A partial derivative of an entire function is entire. -/
theorem differentiable_partial [FiniteDimensional ℂ E] {Φ : E → ℂ → ℂ} (h : Differentiable ℂ ↿Φ) :
    Differentiable ℂ fun x => deriv (Φ x) 0 := by
  have slice (x) : Differentiable ℂ (Φ x) := h.comp (f := (x, ·)) (by fun_prop)
  have across (z) : Differentiable ℂ (Φ · z) := h.comp (f := (·, z)) (by fun_prop)
  -- The Schwarz lemma bounds the difference quotients, so Vitali's theorem applies.
  have disc := isCompact_closedBall (0 : ℂ) 2
  --> disc : IsCompact (Metric.closedBall 0 2)
  refine differentiable_of_limit
    ((disc.continuous_sSup (f := fun x z => ‖Φ x z - Φ x 0‖)
      (h.continuous.sub (across 0).continuous.fst').norm).div_const 2)
    (fun x n => ?_) (fun x => (slice x 0).hasDerivAt.tendsto_slope.comp (tendsto_add_one_div 0))
    fun n => ((across _).sub (across 0)).const_mul _
  --> x : E;  n : ℕ
  --> ⊢ ‖(slope (Φ x) 0 ∘ fun n => ↑(0 + 1 / (↑n + 1))) n‖ ≤ sSup ((fun z => ‖Φ x z - Φ x 0‖) '' Metric.closedBall 0 2) / 2
  rw [Function.comp_apply, ← dslope_of_ne _ (Complex.ofReal_ne_zero.2 (by positivity))]
  --> ⊢ ‖dslope (Φ x) 0 ↑(0 + 1 / (↑n + 1))‖ ≤ sSup ((fun z => ‖Φ x z - Φ x 0‖) '' Metric.closedBall 0 2) / 2
  refine Complex.norm_dslope_le_div_of_mapsTo_ball (slice x).differentiableOn
    (fun z hz => mem_closedBall_iff_norm.2
      (le_csSup (disc.bddAbove_image ((slice x).continuous.sub continuous_const).norm.continuousOn)
        ⟨z, Metric.ball_subset_closedBall hz, rfl⟩)) ?_
  --> ⊢ ↑(0 + 1 / (↑n + 1)) ∈ Metric.ball 0 2
  rw [mem_ball_zero_iff, Complex.norm_of_nonneg (by positivity), zero_add]
  --> ⊢ 1 / (↑n + 1) < 2
  exact (div_le_self zero_le_one (by simp)).trans_lt one_lt_two

/-- An entire field gives an entire operator, even next to a factor `Y` that has no trace. -/
theorem isEntireOp_compress_mul [FiniteDimensional ℂ E] {g : E → Space → ℂ} (h : IsEntireField g)
    {Y : E → Orbital →L[ℂ] Orbital} {D : E → ℝ} (hY : ∀ v w, Differentiable ℂ fun x => ⟪v, Y x w⟫)
    (hD : Continuous D) (size : ∀ x, ‖Y x‖ ≤ D x) : IsEntireOp fun x => compress (g x) * Y x := by
  obtain ⟨C, hC, le⟩ := h.exists_integral_le
  --> C : E → ℝ;  hC : Continuous[PseudoMetricSpace.toUniformSpace.toTopologicalSpace, _] C
  --> le : ∀ (x : E), ∫ (t : Space), ‖g x t‖ ≤ C x
  refine ⟨fun v w => ?_, fun x => C x * (D x * √ν) * √ν, by fun_prop,
    fun x => (traceLe_compress_mul (h.integrable x) _).mono ?_⟩
  --> v w : Orbital  ⊢ Differentiable ℂ fun x => ⟪v, ((fun x => compress (g x) * Y x) x) w⟫
  · simp only [mul_apply_eq_comp, (isFrame_fermiVec 1).inner_mixture (h.integrable _)]
    --> ⊢ Differentiable ℂ fun x => ∫ (x_1 : Space), g x x_1 * (⟪fermiVec 1 x_1, (Y x) w⟫ * ⟪v, fermiVec 1 x_1⟫) ∂volume
    refine IsEntireField.differentiable_integral <|
      h.of_le (C := fun x => √ν * (D x * ‖w‖) * (‖v‖ * √ν))
        (fun x => (h.measurable x).fun_mul (Continuous.measurable (by fun_prop)))
        (fun t => (h.differentiable t).fun_mul ((hY _ w).mul_const _)) (by fun_prop)
        fun x t => norm_mul_le_of_le le_rfl ?_
    --> x : E;  t : Space  ⊢ ‖⟪fermiVec 1 t, (Y x) w⟫ * ⟪v, fermiVec 1 t⟫‖ ≤ √ν * (D x * ‖w‖) * (‖v‖ * √ν)
    grw [norm_mul, norm_inner_le_norm, norm_inner_le_norm, norm_fermiVec_eq, (Y x).le_opNorm, size]
  --> x : E
  --> ⊢ (∫ (t : Space), ‖g x t‖ * ‖(star (Y x)) (fermiVec 1 t)‖) * √ν ≤ (fun x => C x * (D x * √ν) * √ν) x
  have := (norm_nonneg _).trans (size x)
  --> this : 0 ≤ D x
  beta_reduce
  --> ⊢ (∫ (t : Space), ‖g x t‖ * ‖(star (Y x)) (fermiVec 1 t)‖) * √ν ≤ C x * (D x * √ν) * √ν
  grw [← le x, ← size, ← norm_star (Y x), ← integral_mul_const (_ * _)]
  --> ⊢ … ≤ (∫ (a : Space), ‖g x a‖ * (‖star (Y x)‖ * √ν)) * √ν
  exact mul_le_mul_of_nonneg_right
    (integral_mono_of_nonneg (.of_forall fun _ => by positivity) ((h.integrable x).norm.mul_const _)
      (.of_forall fun t => mul_le_mul_of_nonneg_left
        ((star (Y x)).le_opNorm_of_le (norm_fermiVec_eq t).le) (norm_nonneg _))) (sqrt_nonneg ν)

/-- The trace norm bounds the norm of an operator. -/
theorem norm_le_of_traceLe {K : Orbital →L[ℂ] Orbital} {a : ℝ} (h : TraceLe K a) : ‖K‖ ≤ a :=
  K.opNorm_le_of_re_inner_le h.nonneg fun w v hw hv => (RCLike.re_le_norm _).trans
    (by simpa [norm_inner_symm v] using h.2 1 ![v] ![w] (by simpa) (by simpa))

/-- **Sylvester's identity**, by approximation with finite ranks. -/
theorem carlemanDet_mul_comm {K : Orbital →L[ℂ] Orbital} (h : IsHS K) (U : Orbital →L[ℂ] Orbital) :
    carlemanDet (K * U) = carlemanDet (U * K) := by
  have limit (L R) : Tendsto (fun s => carlemanDet (L * (K * basisProj s) * R)) atTop
      (𝓝 (carlemanDet (L * K * R))) := by
    refine tendsto_iff_norm_sub_tendsto_zero.2 (squeeze_zero (fun _ => norm_nonneg _)
      (fun s => (norm_sub_rev ..).trans_le (((h.mul_left L).mul_right R).norm_carlemanDet_sub_le
        (((h.mul_right _).mul_left L).mul_right R)))
      ((tendsto_detConst_mul _).comp (squeeze_zero (fun _ => hsNorm_nonneg _) (fun s => ?_)
        (by simpa using (h.tendsto_mul_basisProj.const_mul ‖L‖).mul_const ‖R‖))))
    --> s : Finset (BasisIndex Orbital)
    --> ⊢ hsNorm (L * K * R - L * (K * basisProj s) * R) ≤ ‖L‖ * hsNorm (K - K * basisProj s) * ‖R‖
    have rest := h.sub (h.mul_right (basisProj s))
    --> rest : IsHS (K - K * basisProj s)
    grw [← sub_mul, ← mul_sub, (rest.mul_left L).hsNorm_mul_right_le, rest.hsNorm_mul_left_le]
  classical
  refine tendsto_nhds_unique (limit 1 U) ((limit U 1).congr fun s => ?_)
  --> s : Finset (BasisIndex Orbital)
  --> ⊢ carlemanDet (U * (K * basisProj s) * 1) = carlemanDet (1 * (K * basisProj s) * U)
  rw [one_mul, mul_one, mul_basisProj]
  --> ⊢ carlemanDet (U * ∑ i, ketBra (K (fixedBasis ↑i)) (fixedBasis ↑i)) = carlemanDet ((∑ i, ketBra (K (fixedBasis ↑i)) (fixedBasis ↑i)) * U)
  simp only [mul_sum, sum_mul, mul_ketBra, ketBra_mul, carlemanDet_sum_ketBra, ← inner_star_apply,
    star_star]

/-! ### The weighted determinant -/

/-- The operator of two kicks, if every pair that they share has the weight `z`. -/
def sharing (u v : Space → ℂ) (z : ℂ) : Orbital →L[ℂ] Orbital :=
  toeplitz 1 u * toeplitz 1 v + z • (star (excitation 1 fun x => conj (u x)) * excitation 1 v)

/-- The term of first order has one shared pair. -/
theorem deriv_det_sharing (hu : IsWeakKick 1 u) (hv : IsWeakKick 1 v) :
    deriv (fun z => fredholmDet (sharing u v z)) 0 = seaDet 1 u * seaDet 1 v * sharedPair u v := by
  have inv : toeplitz 1 u * star (seaInverse 1 fun x => conj (u x)) = 1 := by
    rw [← star_seaInverse hu.1, star_star, hu.mul_inverse]
  obtain ⟨hM, e, -⟩ := hu.seaDet_mul 1 hv.1 inv hv.inverse_mul
  --> hM : IsTraceClass (star (seaInverse 1 fun x => (starRingEnd ℂ) (u x)) * star (excitation 1 fun x => (starRingEnd ℂ) (u x)) * (excitation 1 v * seaInverse 1 v))
  --> e : (toeplitz 1 fun x => u x * v x) = toeplitz 1 u * (1 + star (seaInverse 1 fun x => (starRingEnd ℂ) (u x)) * star (excitation 1 fun x => (starRingEnd ℂ) (u x)) * (excitation 1 v * seaInverse 1 v)) * toeplitz 1 v
  rw [← star_mul] at hM e
  --> hM : IsTraceClass (star (… * seaInverse 1 fun x => (starRingEnd ℂ) (u x)) * (excitation 1 v * seaInverse 1 v))
  --> e : (toeplitz 1 fun x => u x * v x) = toeplitz 1 u * (1 + star (… * seaInverse 1 fun x => (starRingEnd ℂ) (u x)) * (excitation 1 v * seaInverse 1 v)) * toeplitz 1 v
  rw [toeplitz_mul 1 hu.memLp hv.memLp, mul_one_add, add_mul, add_right_inj] at e
  --> e : star … * excitation 1 v = toeplitz 1 u * (star ((excitation 1 fun x => (starRingEnd ℂ) (u x)) * …) * (excitation 1 v * seaInverse 1 v)) * toeplitz 1 v
  rw [hu.seaDet_eq, hv.seaDet_eq, mul_right_comm]
  --> ⊢ … = fredholmDet (toeplitz 1 u) * sharedPair u v * fredholmDet (toeplitz 1 v)
  refine .trans (congrArg (deriv · 0) (funext fun z => ?_))
    (((hu.hasDet 1).hasDerivAt_fredholmDet hM).mul_const _).deriv
  --> z : ℂ
  --> ⊢ fredholmDet (sharing u v z) = fredholmDet (toeplitz 1 u * (1 + z • (star ((excitation 1 fun x => (starRingEnd ℂ) (u x)) * seaInverse 1 fun x => (starRingEnd ℂ) (u x)) * (excitation 1 v * seaInverse 1 v)))) * fredholmDet (toeplitz 1 v)
  rw [← ((hu.hasDet 1).mul (HasDet.one.add (hM.smul z))).fredholmDet_mul (hv.hasDet 1), sharing, e,
    mul_one_add, add_mul, mul_smul_comm, smul_mul_assoc]

/-- A bounded kick, of any modulus, which differs from 1 by an integrable function. -/
structure IsLooseKick (u : Space → ℂ) : Prop where
  bounded : MemLp u ⊤
  integrable : Integrable (u · - 1)

theorem isLooseKick_of_field {u : E → Space → ℂ} (h : IsEntireField (u · · - 1)) (x : E) :
    IsLooseKick (u x) :=
  ⟨by simpa [Pi.add_def] using (h.memLp x).add (memLp_top_const 1), h.integrable x⟩

namespace IsLooseKick

variable (hu : IsLooseKick u) (hv : IsLooseKick v)
include hu

theorem toeplitz_eq : toeplitz 1 u = 1 + compress (u · - 1) := by
  rw [compress,
    ← fermiProj_mulOp_fermiProj 1 (by exact hu.bounded.sub (memLp_top_const 1)) hu.integrable,
    mulOp_sub hu.bounded (memLp_top_const 1), mulOp_const, one_smul, mul_sub_one, sub_mul,
    fermiProj_mul_self, toeplitz, add_comm_sub]

theorem conjugate : IsLooseKick (conj <| u ·) :=
  ⟨memLp_conj hu.bounded, by simpa using Complex.conjCLE.integrable_comp_iff.2 hu.integrable⟩

theorem motion (g : RigidMotion) : IsLooseKick (u <| g ·) :=
  ⟨memLp_motion g hu.bounded,
    (measurePreserving_motion g).integrable_comp_of_integrable hu.integrable⟩

include hv

theorem mul : IsLooseKick fun x => u x * v x :=
  ⟨hu.bounded.fun_mul hv.bounded, by
    --> ⊢ Integrable (fun x => u x * v x - 1) volume
    simpa [Pi.mul_def, mul_sub] using
      (hv.integrable.mul_of_top_right hu.bounded).fun_add hu.integrable⟩

/-- The operator with a weight lies on the line through the product and the joint kick. -/
theorem sharing_eq : sharing u v z = 1 +
    ((1 - z) • (compress (u · - 1) + compress (v · - 1) + compress (u · - 1) * compress (v · - 1)) +
      z • compress fun x => u x * v x - 1) := by
  rw [sharing, ← sub_eq_of_eq_add' (toeplitz_mul 1 hu.bounded hv.bounded), hu.toeplitz_eq,
    hv.toeplitz_eq, (hu.mul hv).toeplitz_eq, one_add_mul, mul_one_add]
  --> ⊢ (1 + compress fun x => v x - 1) + ((compress fun x => u x - 1) + …) + z • ((1 + compress fun x => u x * v x - 1) - ((1 + compress fun x => v x - 1) + ((compress fun x => u x - 1) + (compress fun x => u x - 1) * compress fun x => v x - 1))) = 1 + ((1 - z) • (((compress fun x => u x - 1) + compress fun x => v x - 1) + (compress fun x => u x - 1) * compress fun x => v x - 1) + z • compress fun x => u x * v x - 1)
  module

/-- The weighted operator has a determinant, and this is the trace of its difference from 1. -/
theorem trace_sharing :
    HasDet (sharing u v z) ∧ trace (sharing u v z - 1) =
      (1 - z) * (trace (compress (u · - 1)) + trace (compress (v · - 1)) +
          trace (compress (u · - 1) * compress (v · - 1))) +
        z * trace (compress fun x => u x * v x - 1) := by
  obtain ⟨⟨U, -⟩, ⟨V, -⟩, W, -⟩ := And.intro (traceLe_compress hu.integrable)
    (And.intro (traceLe_compress hv.integrable) (traceLe_compress (hu.mul hv).integrable))
  --> U : IsTraceClass (compress fun x => u x - 1);  V : IsTraceClass (compress fun x => v x - 1)
  --> W : IsTraceClass (compress fun x => u x * v x - 1)
  have all := ((U.add V).add (U.mul_right (compress (v · - 1)))).smul (1 - z)
  --> all : IsTraceClass ((1 - z) • (((compress fun x => u x - 1) + compress fun x => v x - 1) + (compress fun x => u x - 1) * compress fun x => v x - 1))
  rw [hu.sharing_eq hv, add_sub_cancel_left, all.trace_add (W.smul z), trace_smul, trace_smul,
    (U.add V).trace_add (U.mul_right _), U.trace_add V]
  --> ⊢ HasDet (1 + ((1 - z) • (((compress fun x => u x - 1) + compress fun x => v x - 1) + (compress fun x => u x - 1) * compress fun x => v x - 1) + z • compress fun x => u x * v x - 1)) ∧ … = (1 - z) * (trace (compress fun x => u x - 1) + trace (compress fun x => v x - 1) + trace ((compress fun x => u x - 1) * compress fun x => v x - 1)) + z * trace (compress fun x => u x * v x - 1)
  exact ⟨HasDet.one.add (all.add (W.smul z)), rfl⟩

/-- **A rigid motion of both kicks keeps the weighted determinant.** -/
theorem det_sharing_motion (g : RigidMotion) :
    fredholmDet (sharing (u <| g.symm ·) (v <| g.symm ·) z) = fredholmDet (sharing u v z) := by
  have back (K) : transport g.symm * (transport g * K) = K :=
    ContinuousLinearMap.ext fun w => transport_transport_symm (K w) g.symm
  have moved {w} (h : IsLooseKick w) :
      IsTransported g (compress (w · - 1)) (compress fun x => w (g.symm x) - 1) := by
    simpa [IsTransported, h.toeplitz_eq, (h.motion _).toeplitz_eq] using
      isTransported_toeplitz g h.bounded
  have same {w} (h : IsLooseKick w) :
      trace (compress fun x => w (g.symm x) - 1) = trace (compress (w · - 1)) := by
    rw [trace_mixture_fermiVec 1 h.integrable, trace_mixture_fermiVec 1 (h.motion _).integrable,
      integral_motion g.symm (w · - 1)]
  have whole : IsTransported g (sharing u v z - 1)
      (sharing (u <| g.symm ·) (v <| g.symm ·) z - 1) := fun w => by
    --> w : Orbital  ⊢ (sharing … … z - 1) ((transport g) w) = (transport g) ((sharing u v z - 1) w)
    simp [hu.sharing_eq hv, (hu.motion _).sharing_eq (hv.motion _), moved hu _, moved hv _,
      moved (hu.mul hv) _]
  obtain ⟨U, V⟩ :=
    And.intro (traceLe_compress hu.integrable).1.isHS (traceLe_compress hv.integrable).1.isHS
  -- The regularised determinant and the trace are kept separately.
  --> U : IsHS (compress fun x => u x - 1);  V : IsHS (compress fun x => v x - 1)
  rw [fredholmDet, fredholmDet, ((hu.motion _).trace_sharing (hv.motion _)).2,
    (hu.trace_sharing hv).2, ← whole.eq,
    carlemanDet_mul_comm ((hu.trace_sharing hv).1.sub_one.isHS.mul_left _), back, same hu,
    same hv, same (hu.mul hv), ← ((moved hu).mul (moved hv)).eq, ← mul_assoc (transport g),
    mul_assoc (transport g * _), (U.mul_left _).trace_mul_comm (V.mul_right _),
    mul_assoc _ (transport _), back, V.trace_mul_comm U]

/-- **Hadamard's bound**, whose weights are the squared moduli of the two kicks. -/
theorem norm_det_sharing_le {a b : ℝ} (ha : ν * ∫ x, ‖u x‖ ^ 2 - 1 ≤ a)
    (hb : ν * ∫ x, ‖v x‖ ^ 2 - 1 ≤ b) (hz : ‖z‖ ≤ 1) :
    ‖fredholmDet (sharing u v z)‖ ≤ exp (a / 2) * exp (b / 2) := by
  have form (T : Orbital →L[ℂ] Orbital) (x) : ⟪x, (star T * T) x⟫.re = ‖T x‖ ^ 2 := by
    rw [mul_apply_eq_comp, inner_star_apply]; /-> ⊢ ⟪T x, T x⟫.re = ‖T x‖ ^ 2 -/ exact inner_self_eq_norm_sq (𝕜 := ℂ) _
  -- `T[|w|²]` is the sum of the squares of what stays in the sea and what leaves it.
  have weight {w} (h : IsLooseKick w) :
      ∃ G, IsTraceClass G ∧ (trace G).re = ν * ∫ x, ‖w x‖ ^ 2 - 1 ∧
        ∀ x, ‖x‖ ^ 2 + ⟪x, G x⟫.re = ‖toeplitz 1 w x‖ ^ 2 + ‖excitation 1 w x‖ ^ 2 := by
    have hi := (h.conjugate.mul h).integrable
    --> hi : Integrable (fun x => (starRingEnd ℂ) (w x) * w x - 1) volume
    refine ⟨_, (traceLe_compress hi).1, ?_, fun x => ?_⟩
    --> ⊢ (trace (compress fun x => (starRingEnd ℂ) (w x) * w x - 1)).re = ν * ∫ (x : Space), ‖w x‖ ^ 2 - 1
    · simp only [Complex.conj_mul', ← Complex.ofReal_pow, ← Complex.ofReal_one,
        ← Complex.ofReal_sub] at hi ⊢
      --> hi : Integrable (fun x => ↑(‖w x‖ ^ 2 - 1)) volume
      --> ⊢ (trace (compress fun x => ↑(‖w x‖ ^ 2 - 1))).re = ν * ∫ (x : Space), ‖w x‖ ^ 2 - 1
      rw [re_trace_compress (by exact hi.re), mul_comm]
    --> x : Orbital  ⊢ ‖x‖ ^ 2 + ⟪x, (compress fun x => (starRingEnd ℂ) (w x) * w x - 1) x⟫.re = …
    · rw [← re_inner_one_add, ← (h.conjugate.mul h).toeplitz_eq,
        toeplitz_mul 1 h.conjugate.bounded h.bounded, ← star_toeplitz 1 h.bounded]
      --> ⊢ ⟪x, (star (toeplitz 1 w) * toeplitz 1 w + star (excitation 1 fun x => (starRingEnd ℂ) ((starRingEnd ℂ) (w x))) * excitation 1 w) x⟫.re = …
      simp only [Complex.conj_conj, add_apply, inner_add_right, Complex.add_re, form]
  obtain ⟨⟨G, hG, e, left⟩, G', hG', e', right⟩ := And.intro (weight hu.conjugate) (weight hv)
  --> G : Orbital →L[ℂ] Orbital;  hG : IsTraceClass G
  --> e : (trace G).re = ν * ∫ (x : Space), ‖(starRingEnd ℂ) (u x)‖ ^ 2 - 1
  --> left : ∀ (x : Orbital), ‖x‖ ^ 2 + ⟪x, G x⟫.re = ‖(toeplitz 1 fun x => (starRingEnd ℂ) (u x)) x‖ ^ 2 + ‖(excitation 1 fun x => (starRingEnd ℂ) (u x)) x‖ ^ 2
  --> G' : Orbital →L[ℂ] Orbital;  hG' : IsTraceClass G'
  --> e' : (trace G').re = ν * ∫ (x : Space), ‖v x‖ ^ 2 - 1
  --> right : ∀ (x : Orbital), ‖x‖ ^ 2 + ⟪x, G' x⟫.re = ‖(toeplitz 1 v) x‖ ^ 2 + ‖(excitation 1 v) x‖ ^ 2
  simp only [Complex.norm_conj] at e
  --> e : (trace G).re = ν * ∫ (x : Space), ‖u x‖ ^ 2 - 1
  rw [← exp_add]
  --> ⊢ ‖fredholmDet (sharing u v z)‖ ≤ rexp (a / 2 + b / 2)
  refine ((Dominate.detLe (fun x w => ?_) (hu.trace_sharing hv).1 hG hG').mono
    (by linarith)).norm_le
  --> x w : Orbital  ⊢ 2 * ‖⟪x, (sharing u v z) w⟫‖ ≤ ‖x‖ ^ 2 + ⟪x, G x⟫.re + (‖w‖ ^ 2 + ⟪w, G' w⟫.re)
  rw [left, right, sharing, ← star_star (toeplitz 1 u), star_toeplitz 1 hu.bounded]
  --> ⊢ 2 * ‖⟪x, (star (toeplitz 1 fun x => (starRingEnd ℂ) (u x)) * toeplitz 1 v + z • (star (excitation 1 fun x => (starRingEnd ℂ) (u x)) * excitation 1 v)) w⟫‖ ≤ ‖(toeplitz 1 fun x => (starRingEnd ℂ) (u x)) x‖ ^ 2 + ‖(excitation 1 fun x => (starRingEnd ℂ) (u x)) x‖ ^ 2 + (‖(toeplitz 1 v) w‖ ^ 2 + ‖(excitation 1 v) w‖ ^ 2)
  simp only [add_apply, inner_add_right, smul_apply, inner_smul_right, mul_apply_eq_comp,
    inner_star_apply]
  --> ⊢ 2 * ‖⟪…, (toeplitz 1 v) w⟫ + z * ⟪…, (excitation 1 v) w⟫‖ ≤ ‖(toeplitz 1 fun x => (starRingEnd ℂ) (u x)) x‖ ^ 2 + ‖(excitation 1 fun x => (starRingEnd ℂ) (u x)) x‖ ^ 2 + …
  grw [norm_add_le, norm_mul, hz, one_mul, mul_add, two_mul_norm_inner_le, two_mul_norm_inner_le]
  --> ⊢ … + ‖(toeplitz 1 v) w‖ ^ 2 + (… + ‖(excitation 1 v) w‖ ^ 2) ≤ ‖(toeplitz 1 fun x => (starRingEnd ℂ) (u x)) x‖ ^ 2 + ‖(excitation 1 fun x => (starRingEnd ℂ) (u x)) x‖ ^ 2 + …
  linarith

end IsLooseKick

/-- The determinant is entire in the two kicks and the weight. -/
theorem differentiable_det_sharing [FiniteDimensional ℂ E] {u v : E → Space → ℂ} {z : E → ℂ}
    (hu : IsEntireField (u · · - 1)) (hv : IsEntireField (v · · - 1))
    (both : IsEntireField fun x t => u x t * v x t - 1) (hz : Differentiable ℂ z) :
    Differentiable ℂ fun x => fredholmDet (sharing (u x) (v x) (z x)) := by
  have entire {g : E → _} (h : IsEntireField g) : IsEntireOp fun x => compress (g x) := by
    simpa using
      isEntireOp_compress_mul (Y := fun _ => 1) h (by simp) continuous_const fun _ => le_rfl
  obtain ⟨weak, D, hD, le⟩ := entire hv
  --> weak : ∀ (v_1 w : Orbital), Differentiable ℂ fun x => ⟪v_1, ((fun x => compress fun x2 => v x x2 - 1) x) w⟫
  --> D : E → ℝ;  hD : Continuous[PseudoMetricSpace.toUniformSpace.toTopologicalSpace, _] D
  --> le : ∀ (x : E), TraceLe ((fun x => compress fun x2 => v x x2 - 1) x) (D x)
  simp only [(isLooseKick_of_field hu _).sharing_eq (isLooseKick_of_field hv _)]
  --> ⊢ Differentiable ℂ fun x => fredholmDet (1 + ((1 - z x) • (((compress fun x_1 => u x x_1 - 1) + compress fun x_1 => v x x_1 - 1) + (compress fun x_1 => u x x_1 - 1) * compress fun x_1 => v x x_1 - 1) + z x • compress fun x_1 => u x x_1 * v x x_1 - 1))
  exact (((((entire hu).add (entire hv)).add
    (isEntireOp_compress_mul hu weak hD (norm_le_of_traceLe <| le ·))).smul (hz.const_sub 1)).add
    ((entire both).smul hz)).differentiable_det

end Jellium.Sharp

end

end Jellium.Upper.Sharp.Strip.Sharing

section Jellium.Upper.Sharp.Strip.Main

/-!
# The remainder, if both dipoles are moved by complex motions

Rigid motions keep the coherence and the determinants of a dipole. Given these, the terms that we
subtract from the density matrix are entire as well. So the remainder has an entire continuation,
which we may bound in any complex frame.

The *remainder* is the part of the correlation that we sum on a grid, and this bound controls the
grid's error. The *coherence* of a dipole is its normalised one-body density matrix.

## This folder

It proves appendix D of the paper.

* `Spheres`, `Values` and `Hole` construct the dressed hole of a single end.
* `Charts`, `Traces`, `Lobes` and `Overlaps` bound functions and integrals about one or two ends.
* `Dressing` and `Joint` turn these into a bound on the density matrix, by the inequalities of
  `Math/Operator/KnownColumns`.
* `Frames` and `Sharing` treat complex motions and the subtracted terms.

The result is `StripChecks.exists_continuation`.
-/

open MeasureTheory Real Finset Numerics Jellium.Math Jellium.Kick Jellium.Growth
open Jellium.Dipoles (RigidMotion)
open scoped Shortcuts ComplexConjugate

noncomputable section

namespace Jellium.Sharp

variable (s t : ℕ) (A B : ComplexEnds) (A₀ B₀ : Dipole) {least : ℝ}

theorem isRelative_joint : IsRelative joint :=
  ⟨differentiable_joint, fun g A B => by
    --> ⊢ joint (ofDipole (g A.1, g A.2)) (ofDipole (g B.1, g B.2)) = joint (ofDipole A) (ofDipole B)
    have h := correlation_motion isPhase_dataPhase g
    --> h : ∀ (A B : Dipole), coherence dataPhase (g A.1, g A.2) = coherence dataPhase A ∧ correlation dataPhase (g A.1, g A.2) (g B.1, g B.2) = correlation dataPhase A B
    simp only [joint_ofDipole, h A B, h B B]⟩

/-- The determinant of a sea, if each pair that the two dipoles share has the weight `z`. -/
def sharedDet (z : ℂ) : ℂ :=
  fredholmDet (sharing (complexKick (complexPhase s) A) (complexKick (complexPhase t) B) z)

theorem isLooseKick_complexKick : IsLooseKick (complexKick (complexPhase s) A) :=
  isLooseKick_of_field (continues_complexPhase s).kick A

theorem differentiable_sharedDet :
    Differentiable ℂ fun p : (ComplexEnds × ComplexEnds) × ℂ => sharedDet s t p.1.1 p.1.2 p.2 :=
  have h := continues_complexPhase
  differentiable_det_sharing ((h s).kick.comp differentiable_fst.fst)
    ((h t).kick.comp differentiable_fst.snd) (((h s).kick_mul (h t)).comp differentiable_fst)
    differentiable_snd

/-- The product of the two dipoles' separate determinants, in which they share no pairs. -/
def loneDets : ℂ := seaDet 1 (dipoleKick (dataPhase s) A₀) * seaDet 1 (dipoleKick (dataPhase t) B₀)

open Classical in
/-- What we subtract from the density matrix, on the orbits of `A₀` and `B₀`. -/
def subtracted (A B : ComplexEnds) : ℂ :=
  coherence dataPhase A₀ * coherence dataPhase B₀ *
    (2 + if IsMild dataPhase A₀ ∧ IsMild dataPhase B₀ then
      ∑ s ∈ range 2, ∑ t ∈ range 2, (sharedDet s t A B 1 / loneDets s t A₀ B₀ - 1) *
        (1 - deriv (sharedDet s t A B) 0 / loneDets s t A₀ B₀)
      else 0)

/-- What we subtract is entire, and the same in every frame. -/
theorem isRelative_subtracted : IsRelative (subtracted A₀ B₀) := by
  refine ⟨.const_mul (.const_add _ ?_) _, fun g A B => ?_⟩
  --> ⊢ Differentiable ℂ fun y => if IsMild dataPhase A₀ ∧ IsMild dataPhase B₀ then ∑ s ∈ range 2, ∑ t ∈ range 2, (sharedDet s t y.1 y.2 1 / loneDets s t A₀ B₀ - 1) * (1 - deriv (sharedDet s t y.1 y.2) 0 / loneDets s t A₀ B₀) else 0
  · split
    --> h✝ : IsMild dataPhase A₀ ∧ IsMild dataPhase B₀  ⊢ Differentiable ℂ fun y => …
    · have entire := differentiable_sharedDet
      --> entire : ∀ (s t : ℕ), Differentiable ℂ fun p => sharedDet s t p.1.1 p.1.2 p.2
      exact .fun_sum fun s _ => .fun_sum fun t _ =>
        .fun_mul ((((entire s t).comp (f := (·, 1)) (by fun_prop)).mul_const _).sub_const 1)
          (((differentiable_partial (entire s t)).mul_const _).const_sub 1)
    --> h✝ : ¬(IsMild dataPhase A₀ ∧ IsMild dataPhase B₀)  ⊢ Differentiable ℂ fun y => 0
    · fun_prop
  --> g : RigidMotion;  A B : Space × Space
  --> ⊢ subtracted A₀ B₀ (ofDipole (g A.1, g A.2)) (ofDipole (g B.1, g B.2)) = subtracted A₀ B₀ (ofDipole A) (ofDipole B)
  have loose (s A) := isLooseKick_complexKick s (ofDipole A)
  --> loose : ∀ (s : ℕ) (A : Space × Space), IsLooseKick (complexKick (complexPhase s) (ofDipole A))
  unfold subtracted sharedDet
  simp only [fun s => (continues_complexPhase s).kick_ofDipole] at loose ⊢
  --> loose : ∀ (s : ℕ) (A : Space × Space), IsLooseKick (dipoleKick (dataPhase s) A)  ⊢ (long)
  simp only [fun s => (isPhase_dataPhase s).central.kick_motion g,
    (loose _ A).det_sharing_motion (loose _ B)]

variable {A₀ B₀ A B} (pos : 0 < least)
  (low : IsMild dataPhase A₀ → IsMild dataPhase B₀ → ∀ s < 2, ∀ t < 2, least ≤ ‖loneDets s t A₀ B₀‖)
include pos low

/-- For real motions of the two dipoles, subtracting it from the density matrix leaves the
remainder. -/
theorem subtracted_ofDipole (g g' : RigidMotion) :
    letI A := (g A₀.1, g A₀.2); letI B := (g' B₀.1, g' B₀.2)
    subtracted A₀ B₀ (ofDipole A) (ofDipole B) =
      joint (ofDipole A) (ofDipole B) - remainder dataPhase A B := by
  have hJ := isPhase_dataPhase
  --> hJ : ∀ (e : ℕ), IsPhase (dataPhase e)
  simp only [subtracted, remainder, joint_ofDipole, longRange, throughSeas, add_sub_sub_cancel,
    fun g A => (correlation_motion hJ g A A).1, mul_add, mul_comm (2 : ℂ)]
  by_cases mild : IsMild dataPhase A₀ ∧ IsMild dataPhase B₀ <;>
    simp only [isMild_motion hJ g A₀, isMild_motion hJ g' B₀, mild, and_self, ite_true, ite_false,
      mul_zero]
  --> mild : IsMild dataPhase A₀ ∧ IsMild dataPhase B₀  ⊢ (long)
  refine congrArg (_ + _ * ·) (sum_congr rfl fun s hs => sum_congr rfl fun t ht => ?_)
  --> s : ℕ;  hs : s ∈ range 2;  t : ℕ;  ht : t ∈ range 2  ⊢ (long)
  have same (s) (g : RigidMotion) (A : Dipole) :
      seaDet 1 (dipoleKick (dataPhase s) (g A.1, g A.2)) =
        seaDet 1 (dipoleKick (dataPhase s) A) := by
    simp only [(hJ s).central.kick_motion, seaDet,
      seaMoment_comp_motion _ ((hJ s).isKick A).integrable, Matrix.empty_eq fun _ => g.symm _]
  have hu := (((isMild_motion hJ g A₀).2 mild.1).weak hJ hs).1
  --> hu : IsWeakKick 1 (dipoleKick (dataPhase s) (g A₀.1, g A₀.2))  ⊢ (long)
  have hv := (((isMild_motion hJ g' B₀).2 mild.2).weak hJ ht).1
  --> hv : IsWeakKick 1 (dipoleKick (dataPhase t) (g' B₀.1, g' B₀.2))  ⊢ (long)
  unfold sharedDet
  simp only [fun s => (continues_complexPhase s).kick_ofDipole, pairSeries]
  rw [deriv_det_sharing hu hv, same, same, ← loneDets,
    mul_div_cancel_left₀ _
      (norm_pos_iff.1 (pos.trans_le (low mild.1 mild.2 s (mem_range.1 hs) t (mem_range.1 ht)))),
    sharing, one_smul, ← toeplitz_mul 1 hu.memLp hv.memLp, (hu.1.mul hv.1).seaDet_eq]

/-- The size of what we subtract, at complex ends. Cauchy's estimate bounds the derivative in it. -/
theorem norm_subtracted_le {cx cy cu cv d e : ℕ}
    (hA : ∀ s < 2, ν * ∫ x, ‖complexKick (complexPhase s) A x‖ ^ 2 - 1 ≤ strip_burden 1 s cx cy d)
    (hB : ∀ s < 2, ν * ∫ x, ‖complexKick (complexPhase s) B x‖ ^ 2 - 1 ≤ strip_burden 1 s cu cv e) :
    ‖subtracted A₀ B₀ A B‖ ≤ ‖coherence dataPhase A₀ * coherence dataPhase B₀‖ *
      strip_subtracted cx cy cu cv d e least := by
  refine norm_mul_le_of_le le_rfl ?_
  --> ⊢ ‖2 + if IsMild dataPhase A₀ ∧ IsMild dataPhase B₀ then ∑ s ∈ range 2, ∑ t ∈ range 2, (sharedDet s t A B 1 / loneDets s t A₀ B₀ - 1) * (1 - deriv (sharedDet s t A B) 0 / loneDets s t A₀ B₀) else 0‖ ≤ …
  unfold strip_subtracted strip_kicked
  --> ⊢ … ≤ 2 + ((2 * ∑ s ∈ range 2, rexp (strip_burden 1 s cx cy d / 2) ^ (0 + 1)) * ∑ s ∈ range 2, rexp (strip_burden 1 s cu cv e / 2) ^ (0 + 1) + ((∑ s ∈ range 2, rexp (strip_burden 1 s cx cy d / 2) ^ (1 + 1)) * ∑ s ∈ range 2, rexp (strip_burden 1 s cu cv e / 2) ^ (1 + 1)) / least) / least
  split_ifs with mild
  swap
  --> mild : ¬(IsMild dataPhase A₀ ∧ IsMild dataPhase B₀)  ⊢ ‖2 + 0‖ ≤ …
  · exact le_add_of_le_of_nonneg (by simp) (by positivity)
  --> mild : IsMild dataPhase A₀ ∧ IsMild dataPhase B₀  ⊢ (long)
  have term (s) (hs : s ∈ range 2) (t) (ht : t ∈ range 2) :
      letI m := exp (strip_burden 1 s cx cy d / 2) * exp (strip_burden 1 t cu cv e / 2) / least
      ‖(sharedDet s t A B 1 / loneDets s t A₀ B₀ - 1) *
        (1 - deriv (sharedDet s t A B) 0 / loneDets s t A₀ B₀) + 1‖ ≤ m + m + m * m := by
    rw [mem_range] at hs ht
    --> hs : s < 2;  ht : t < 2
    have le (z) : ‖z‖ ≤ 1 → ‖sharedDet s t A B z‖ ≤ _ := (isLooseKick_complexKick s A)
      |>.norm_det_sharing_le (isLooseKick_complexKick t B) (hA s hs) (hB t ht)
    --> le : ∀ (z : ℂ), ‖z‖ ≤ 1 → ‖sharedDet s t A B z‖ ≤ rexp (strip_burden 1 s cx cy d / 2) * rexp (strip_burden 1 t cu cv e / 2)
    have cauchy := Complex.norm_deriv_le_of_forall_mem_sphere_norm_le (f := sharedDet s t A B)
      one_pos ((differentiable_sharedDet s t).comp (f := ((A, B), ·)) (by fun_prop)).diffContOnCl
      fun z hz => le z (mem_sphere_zero_iff_norm.1 hz).le
    --> cauchy : ‖deriv (sharedDet s t A B) 0‖ ≤ rexp (strip_burden 1 s cx cy d / 2) * rexp (strip_burden 1 t cu cv e / 2) / 1
    rw [show ∀ x y : ℂ, (x - 1) * (1 - y) + 1 = x + y - x * y by intros; /-> x✝ y✝ : ℂ  ⊢ (x✝ - 1) * (1 - y✝) + 1 = x✝ + y✝ - x✝ * y✝ -/ ring]
    --> ⊢ ‖… + … - sharedDet s t A B 1 / loneDets s t A₀ B₀ * (deriv (sharedDet s t A B) 0 / loneDets s t A₀ B₀)‖ ≤ …
    grw [norm_sub_le, norm_add_le, norm_mul, norm_div, norm_div]
    --> ⊢ ‖sharedDet s t A B 1‖ / ‖loneDets s t A₀ B₀‖ + ‖deriv (sharedDet s t A B) 0‖ / ‖loneDets s t A₀ B₀‖ + ‖sharedDet s t A B 1‖ / ‖loneDets s t A₀ B₀‖ * (‖deriv (sharedDet s t A B) 0‖ / ‖loneDets s t A₀ B₀‖) ≤ …
    have := low mild.1 mild.2 s hs t ht
    --> this : least ≤ ‖loneDets s t A₀ B₀‖
    have := le 1 norm_one.le
    --> this : ‖sharedDet s t A B 1‖ ≤ rexp (strip_burden 1 s cx cy d / 2) * rexp (strip_burden 1 t cu cv e / 2)
    rw [div_one] at cauchy
    --> cauchy : ‖deriv (sharedDet s t A B) 0‖ ≤ rexp (strip_burden 1 s cx cy d / 2) * rexp (strip_burden 1 t cu cv e / 2)
    gcongr
  convert norm_sub_le_of_le (norm_sum_le_of_le _ fun s hs => norm_sum_le_of_le _ (term s hs))
      Complex.norm_two.le using 1 <;>
    simp only [sum_range_succ, sum_range_zero]
  exacts [congrArg _ (by ring), by ring]

/-- **The continuation of the remainder** is Hermitian, and we may bound it in any complex frame. -/
theorem StripChecks.exists_continuation (H : StripChecks) :
    ∃ R, IsRelative R ∧ (∀ A B, R (adjointEnds A) (adjointEnds B) = conj (R A B)) ∧
      (∀ g g' : RigidMotion, R (ofDipole (g A₀.1, g A₀.2)) (ofDipole (g' B₀.1, g' B₀.2)) =
        remainder dataPhase (g A₀.1, g A₀.2) (g' B₀.1, g' B₀.2)) ∧
      ∀ {g A B cx cy cu cv d e xx yy xy yx first second cross back},
        IsRigid g → Layout cx cy cu cv d e xx yy xy yx (Prod.map g g A) (Prod.map g g B) →
        HasLines first second cross back A B →
        ‖R A B‖ ≤ ∑ s ∈ range 2, ‖pairPhase (complexPhase s) A B‖ *
            strip_term s cx cy cu cv d e xx yy xy yx first second cross back +
          ‖coherence dataPhase A₀ * coherence dataPhase B₀‖ *
            strip_subtracted cx cy cu cv d e least := by
  have real (A : Dipole) : adjointEnds (ofDipole A) = ofDipole (A.2, A.1) := by
    simp [adjointEnds, ofDipole, star_ofSpace]
  -- We average the subtracted terms with their adjoint.
  let R (A B) := joint A B -
    (subtracted A₀ B₀ A B + conj (subtracted A₀ B₀ (adjointEnds A) (adjointEnds B))) / 2
  obtain ⟨entire, motion⟩ := isRelative_subtracted A₀ B₀
  --> entire : Differentiable ℂ fun p => subtracted A₀ B₀ p.1 p.2
  --> motion : ∀ (g : RigidMotion) (A B : Space × Space), subtracted A₀ B₀ (ofDipole (g A.1, g A.2)) (ofDipole (g B.1, g B.2)) = subtracted A₀ B₀ (ofDipole A) (ofDipole B)
  have mirror : Differentiable ℂ fun p : ComplexEnds × ComplexEnds =>
      conj (subtracted A₀ B₀ (star p.1) (star p.2)) :=
    fun p => star_star p ▸ (entire (star p)).star_star
  have hR : IsRelative R := ⟨differentiable_joint.sub ((entire.add
    (mirror.comp (f := fun p : ComplexEnds × ComplexEnds => ((p.1.2, p.1.1), p.2.2, p.2.1))
      (by fun_prop))).mul_const _), fun g A B => by
        --> g : RigidMotion;  A B : Space × Space
        --> ⊢ R (ofDipole (g A.1, g A.2)) (ofDipole (g B.1, g B.2)) = R (ofDipole A) (ofDipole B)
        simp only [R, real, isRelative_joint.motion, motion, motion g (A.2, A.1) (B.2, B.1)]⟩
  refine ⟨R, hR, fun A B => ?_, fun g g' => ?_, fun hg L hl => ?_⟩
  --> A B : ComplexEnds  ⊢ R (adjointEnds A) (adjointEnds B) = (starRingEnd ℂ) (R A B)
  · simp only [R, joint_star]
    --> ⊢ (starRingEnd ℂ) (joint A B) - (subtracted A₀ B₀ (adjointEnds A) (adjointEnds B) + (starRingEnd ℂ) (subtracted A₀ B₀ (adjointEnds (adjointEnds A)) (adjointEnds (adjointEnds B)))) / 2 = (starRingEnd ℂ) (joint A B - (subtracted A₀ B₀ A B + (starRingEnd ℂ) (subtracted A₀ B₀ (adjointEnds A) (adjointEnds B))) / 2)
    simp [adjointEnds, add_comm, map_ofNat]
  --> g g' : RigidMotion
  --> ⊢ R (ofDipole (g A₀.1, g A₀.2)) (ofDipole (g' B₀.1, g' B₀.2)) = remainder dataPhase (g A₀.1, g A₀.2) (g' B₀.1, g' B₀.2)
  · -- A reflection exchanges the ends of a real dipole.
    have other := subtracted_ofDipole pos low (.trans (.pointReflection ℝ (midpoint ℝ A₀.1 A₀.2)) g)
      (.trans (.pointReflection ℝ (midpoint ℝ B₀.1 B₀.2)) g')
    simp only [AffineIsometryEquiv.coe_trans, Function.comp_apply,
      AffineIsometryEquiv.pointReflection_midpoint_left,
      AffineIsometryEquiv.pointReflection_midpoint_right] at other
    --> other : subtracted A₀ B₀ (ofDipole (g A₀.2, g A₀.1)) (ofDipole (g' B₀.2, g' B₀.1)) = joint (ofDipole (g A₀.2, g A₀.1)) (ofDipole (g' B₀.2, g' B₀.1)) - remainder dataPhase (g A₀.2, g A₀.1) (g' B₀.2, g' B₀.1)
    simp only [R, real, other, subtracted_ofDipole pos low, map_sub, ← joint_star,
      ← (isSymmetric_remainder isPhase_dataPhase).swap, Prod.swap_prod_mk]
    --> ⊢ joint (ofDipole (g A₀.1, g A₀.2)) (ofDipole (g' B₀.1, g' B₀.2)) - (joint (ofDipole (g A₀.1, g A₀.2)) (ofDipole (g' B₀.1, g' B₀.2)) - … + (joint (ofDipole (g A₀.1, g A₀.2)) (ofDipole (g' B₀.1, g' B₀.2)) - remainder dataPhase (g A₀.1, g A₀.2) (g' B₀.1, g' B₀.2))) / 2 = remainder dataPhase (g A₀.1, g A₀.2) (g' B₀.1, g' B₀.2)
    ring
  -- Pass to the chosen frame, which keeps the lines and the pair phases.
  --> g✝ : ComplexPoint → ComplexPoint;  A✝ B✝ : ComplexPoint × ComplexPoint
  --> cx✝ cy✝ cu✝ cv✝ d✝ e✝ xx✝ yy✝ xy✝ yx✝ : ℕ;  hg : IsRigid g✝
  --> L : Layout cx✝ cy✝ cu✝ cv✝ d✝ e✝ xx✝ yy✝ xy✝ yx✝ (Prod.map g✝ g✝ A✝) (Prod.map g✝ g✝ B✝)
  --> hl : HasLines first✝ second✝ cross✝ back✝ A✝ B✝
  --> ⊢ ‖R A✝ B✝‖ ≤ ∑ s ∈ range 2, ‖pairPhase (complexPhase s) A✝ B✝‖ * strip_term s cx✝ cy✝ cu✝ cv✝ d✝ e✝ xx✝ yy✝ xy✝ yx✝ first✝ second✝ cross✝ back✝ + … * strip_subtracted cx✝ cy✝ cu✝ cv✝ d✝ e✝ least
  have hA (s hs) := H.integral_le_burden (s := s) L.first hs one_lt_two
  --> hA : ∀ s < 2, ν * ∫ (t : Space), ‖complexKick (complexPhase s) ((Prod.map g✝ g✝ A✝).1, (Prod.map g✝ g✝ A✝).2) t‖ ^ (1 + 1) - 1 ≤ strip_burden 1 s cx✝ cy✝ d✝
  have hB (s hs) := H.integral_le_burden (s := s) L.second hs one_lt_two
  --> hB : ∀ s < 2, ν * ∫ (t : Space), ‖complexKick (complexPhase s) ((Prod.map g✝ g✝ B✝).1, (Prod.map g✝ g✝ B✝).2) t‖ ^ (1 + 1) - 1 ≤ strip_burden 1 s cu✝ cv✝ e✝
  rw [← hg R hR]
  --> ⊢ ‖R (Prod.map g✝ g✝ A✝) (Prod.map g✝ g✝ B✝)‖ ≤ …
  refine norm_sub_le_of_le ((H.norm_joint_le_terms L
    ⟨hl.first.congr (hg.dot ..), hl.second.congr (hg.dot ..), hl.cross.congr (hg.dot ..),
      hl.back.congr (hg.dot ..)⟩).trans ?_) ?_
  --> ⊢ ∑ s ∈ range 2, ‖pairPhase (complexPhase s) (Prod.map g✝ g✝ A✝) (Prod.map g✝ g✝ B✝)‖ * … ≤ ∑ s ∈ range 2, ‖pairPhase (complexPhase s) A✝ B✝‖ * strip_term s cx✝ cy✝ cu✝ cv✝ d✝ e✝ xx✝ yy✝ xy✝ yx✝ first✝ second✝ cross✝ back✝
  · simp only [pairPhase, complexPhase, Prod.map_fst, Prod.map_snd, hg.dot, le_rfl]
  --> ⊢ ‖(subtracted A₀ B₀ (Prod.map g✝ g✝ A✝) (Prod.map g✝ g✝ B✝) + (starRingEnd ℂ) (subtracted A₀ B₀ (adjointEnds (Prod.map g✝ g✝ A✝)) (adjointEnds (Prod.map g✝ g✝ B✝)))) / 2‖ ≤ …
  · rw [norm_div, Complex.norm_two, div_le_iff₀ two_pos, mul_two]
    --> ⊢ ‖… + …‖ ≤ … + ‖coherence dataPhase A₀ * coherence dataPhase B₀‖ * strip_subtracted cx✝ cy✝ cu✝ cv✝ d✝ e✝ least
    refine norm_add_le_of_le (norm_subtracted_le pos low hA hB)
        ((Complex.norm_conj _).trans_le (norm_subtracted_le pos low ?_ ?_)) <;>
      simpa only [complexKick_adjoint, Complex.norm_conj]

end Jellium.Sharp

end

end Jellium.Upper.Sharp.Strip.Main

section Jellium.Upper.Sharp.Sea.Word

/-!
# Arithmetic in fixed point

The checker multiplies natural numbers much faster than balls. So our matrices consist of words of
32 bits, with an offset in place of a sign. Their products are summed almost exactly.

A word `x` stands for `x / 2³¹ - 1`, and a wide word for `x / 2⁵⁵ - 1`. A twin packs two words into
64 bits. We bound the errors of the functions in `Words.py`.
-/

open Finset Numerics

noncomputable section

namespace Jellium.Sharp.Sea

/-- The number that a word stands for. -/
def word (x : ℕ) : ℝ := x / 2 ^ 31 - 1

/-- The wide word `x` stands for `a ∈ [-1, 1]`, with an error of at most `e` last bits. -/
def IsWide (x : ℕ) (a e : ℝ) : Prop := x ≤ 2 ^ 56 ∧ |a| ≤ 1 ∧ |x - 2 ^ 55 * (a + 1)| ≤ e

theorem IsWide.word_le {x : ℕ} {a e : ℝ} (h : IsWide x a e) : x ≤ 2 ^ 56 := h.1

theorem IsWide.abs_le_one {x : ℕ} {a e : ℝ} (h : IsWide x a e) : |a| ≤ 1 := h.2.1

theorem IsWide.error_le {x : ℕ} {a e : ℝ} (h : IsWide x a e) : |x - 2 ^ 55 * (a + 1)| ≤ e := h.2.2

variable {x y n d : ℕ} {a b e e' : ℝ}

theorem div_bounds (x : ℕ) (hd : 0 < d) :
    (d * (x / d : ℕ) : ℝ) ≤ x ∧ (x : ℝ) < d * ((x / d : ℕ) + 1) :=
  mod_cast ⟨x.mul_div_le d, Nat.lt_mul_div_succ x hd⟩

theorem abs_mul_le (h : |a| ≤ e) (h' : |b| ≤ e') : |a * b| ≤ e * e' :=
  norm_mul_le_of_le (a₁ := a) h h'

theorem cast_tsub (x y : ℕ) : ((x - y : ℕ) : ℝ) = max (x - y : ℝ) 0 := by
  rcases le_total x y with h | h <;> simp [h]

theorem sea_difference_eq (x y : ℕ) : sea_difference x y = x - y := by
  unfold sea_difference; split <;> simp (disch := omega) [Nat.cast_sub]

/-- Bisection rounds down, and stops at the ends of its range. -/
theorem digits_spec (n x : ℕ) (a : ℝ) :
    letI y := sea_digits n (2 ^ n / 2) x a
    y < x + 2 ^ n ∧ (y = x ∨ y < a) ∧ (y + 1 = x + 2 ^ n ∨ a ≤ (y + 1 : ℕ)) := by
  induction n generalizing x with
  --> ⊢ sea_digits 0 (2 ^ 0 / 2) x a < x + 2 ^ 0 ∧ (sea_digits 0 (2 ^ 0 / 2) x a = x ∨ ↑(sea_digits 0 (2 ^ 0 / 2) x a) < a) ∧ (sea_digits 0 (2 ^ 0 / 2) x a + 1 = x + 2 ^ 0 ∨ a ≤ ↑(sea_digits 0 (2 ^ 0 / 2) x a + 1))
  | zero => simp [sea_digits]
  | succ n ih =>
    --> ih : ∀ (x : ℕ), sea_digits n (2 ^ n / 2) x a < x + 2 ^ n ∧ (sea_digits n (2 ^ n / 2) x a = x ∨ ↑(sea_digits n (2 ^ n / 2) x a) < a) ∧ (sea_digits n (2 ^ n / 2) x a + 1 = x + 2 ^ n ∨ a ≤ ↑(sea_digits n (2 ^ n / 2) x a + 1))
    --> ⊢ sea_digits (n + 1) (2 ^ (n + 1) / 2) x a < x + 2 ^ (n + 1) ∧ (sea_digits (n + 1) (2 ^ (n + 1) / 2) x a = x ∨ ↑(sea_digits (n + 1) (2 ^ (n + 1) / 2) x a) < a) ∧ (sea_digits (n + 1) (2 ^ (n + 1) / 2) x a + 1 = x + 2 ^ (n + 1) ∨ a ≤ ↑(sea_digits (n + 1) (2 ^ (n + 1) / 2) x a + 1))
    rw [sea_digits, ite_eq_right n.succ_ne_zero, pow_succ, Nat.mul_div_cancel _ two_pos,
      n.add_sub_cancel]
    split_ifs with h
    --> h : ↑(x + 2 ^ n) < a
    --> ⊢ sea_digits n (2 ^ n / 2) (x + 2 ^ n) a < x + 2 ^ n * 2 ∧ (sea_digits n (2 ^ n / 2) (x + 2 ^ n) a = x ∨ ↑(sea_digits n (2 ^ n / 2) (x + 2 ^ n) a) < a) ∧ (sea_digits n (2 ^ n / 2) (x + 2 ^ n) a + 1 = x + 2 ^ n * 2 ∨ a ≤ ↑(sea_digits n (2 ^ n / 2) (x + 2 ^ n) a + 1))
    · obtain ⟨lt, low, high⟩ := ih (x + 2 ^ n)
      --> lt : sea_digits n (2 ^ n / 2) (x + 2 ^ n) a < x + 2 ^ n + 2 ^ n
      --> low : sea_digits n (2 ^ n / 2) (x + 2 ^ n) a = x + 2 ^ n ∨ ↑(sea_digits n (2 ^ n / 2) (x + 2 ^ n) a) < a
      --> high : sea_digits n (2 ^ n / 2) (x + 2 ^ n) a + 1 = x + 2 ^ n + 2 ^ n ∨ a ≤ ↑(sea_digits n (2 ^ n / 2) (x + 2 ^ n) a + 1)
      exact ⟨by omega, .inr (low.elim (fun e => by rwa [e]) id), high.imp_left (by omega)⟩
    --> h : ¬↑(x + 2 ^ n) < a
    --> ⊢ sea_digits n (2 ^ n / 2) x a < x + 2 ^ n * 2 ∧ (sea_digits n (2 ^ n / 2) x a = x ∨ ↑(sea_digits n (2 ^ n / 2) x a) < a) ∧ (sea_digits n (2 ^ n / 2) x a + 1 = x + 2 ^ n * 2 ∨ a ≤ ↑(sea_digits n (2 ^ n / 2) x a + 1))
    · obtain ⟨lt, low, high⟩ := ih x
      --> lt : sea_digits n (2 ^ n / 2) x a < x + 2 ^ n
      --> low : sea_digits n (2 ^ n / 2) x a = x ∨ ↑(sea_digits n (2 ^ n / 2) x a) < a
      --> high : sea_digits n (2 ^ n / 2) x a + 1 = x + 2 ^ n ∨ a ≤ ↑(sea_digits n (2 ^ n / 2) x a + 1)
      exact ⟨by omega, low, .inr (high.elim (fun e => by rwa [e, ← not_lt]) id)⟩

/-- Bisection keeps the target between its ends. -/
theorem sea_digits_spec (he : 0 ≤ e) (lo : x ≤ a) (hi : a ≤ x + 2 ^ n + e) :
    letI y := sea_digits n (2 ^ n / 2) x a
    y < x + 2 ^ n ∧ y ≤ a ∧ a ≤ y + 1 + e := by
  obtain ⟨lt, low, high⟩ := digits_spec n x a
  --> lt : sea_digits n (2 ^ n / 2) x a < x + 2 ^ n
  --> low : sea_digits n (2 ^ n / 2) x a = x ∨ ↑(sea_digits n (2 ^ n / 2) x a) < a
  --> high : sea_digits n (2 ^ n / 2) x a + 1 = x + 2 ^ n ∨ a ≤ ↑(sea_digits n (2 ^ n / 2) x a + 1)
  refine ⟨lt, low.elim (fun h => by rwa [h]) le_of_lt, ?_⟩
  --> ⊢ a ≤ ↑(sea_digits n (2 ^ n / 2) x a) + 1 + e
  obtain h | h := high <;> rify at h <;> linarith

/-- Skipping the leading zeros does no harm, since the target lies inside the narrower range. -/
theorem zoom_spec (a : ℝ) (le : 2 ^ n ≤ x) :
    letI y := sea_zoom (n + 1) (2 ^ n) x |a - x| a
    y < x + 2 ^ n ∧ (y + 2 ^ n = x ∨ y < a) ∧ (y + 1 = x + 2 ^ n ∨ a ≤ (y + 1 : ℕ)) := by
  induction n using Nat.strong_induction_on with | _ n ih
  --> ih : ∀ m < n, 2 ^ m ≤ x → sea_zoom (m + 1) (2 ^ m) x |a - ↑x| a < x + 2 ^ m ∧ (sea_zoom (m + 1) (2 ^ m) x |a - ↑x| a + 2 ^ m = x ∨ ↑(sea_zoom (m + 1) (2 ^ m) x |a - ↑x| a) < a) ∧ (sea_zoom (m + 1) (2 ^ m) x |a - ↑x| a + 1 = x + 2 ^ m ∨ a ≤ ↑(sea_zoom (m + 1) (2 ^ m) x |a - ↑x| a + 1))
  rw [sea_zoom]
  split_ifs with h
  --> h : 5 < n + 1 ∧ |a - ↑x| < ↑(2 ^ n / 32)
  --> ⊢ sea_zoom (n + 1 - 5) (2 ^ n / 32) x |a - ↑x| a < x + 2 ^ n ∧ (sea_zoom (n + 1 - 5) (2 ^ n / 32) x |a - ↑x| a + 2 ^ n = x ∨ ↑(sea_zoom (n + 1 - 5) (2 ^ n / 32) x |a - ↑x| a) < a) ∧ (sea_zoom (n + 1 - 5) (2 ^ n / 32) x |a - ↑x| a + 1 = x + 2 ^ n ∨ a ≤ ↑(sea_zoom (n + 1 - 5) (2 ^ n / 32) x |a - ↑x| a + 1))
  · obtain ⟨k, rfl⟩ : ∃ k, n = k + 5 := ⟨n - 5, by omega⟩
    --> ⊢ sea_zoom (k + 5 + 1 - 5) (2 ^ (k + 5) / 32) x |a - ↑x| a < x + 2 ^ (k + 5) ∧ (sea_zoom (k + 5 + 1 - 5) (2 ^ (k + 5) / 32) x |a - ↑x| a + 2 ^ (k + 5) = x ∨ ↑(sea_zoom (k + 5 + 1 - 5) (2 ^ (k + 5) / 32) x |a - ↑x| a) < a) ∧ (sea_zoom (k + 5 + 1 - 5) (2 ^ (k + 5) / 32) x |a - ↑x| a + 1 = x + 2 ^ (k + 5) ∨ a ≤ ↑(sea_zoom (k + 5 + 1 - 5) (2 ^ (k + 5) / 32) x |a - ↑x| a + 1))
    have wider : 2 ^ (k + 5) = 2 ^ k * 32 := pow_add ..
    rw [show k + 5 + 1 - 5 = k + 1 by omega]
    --> ⊢ sea_zoom (k + 1) (2 ^ (k + 5) / 32) x |a - ↑x| a < x + 2 ^ (k + 5) ∧ (sea_zoom (k + 1) (2 ^ (k + 5) / 32) x |a - ↑x| a + 2 ^ (k + 5) = x ∨ ↑(sea_zoom (k + 1) (2 ^ (k + 5) / 32) x |a - ↑x| a) < a) ∧ (sea_zoom (k + 1) (2 ^ (k + 5) / 32) x |a - ↑x| a + 1 = x + 2 ^ (k + 5) ∨ a ≤ ↑(sea_zoom (k + 1) (2 ^ (k + 5) / 32) x |a - ↑x| a + 1))
    rw [show 2 ^ (k + 5) / 32 = 2 ^ k by omega] at h ⊢
    --> h : 5 < k + 5 + 1 ∧ |a - ↑x| < ↑(2 ^ k)
    --> ⊢ sea_zoom (k + 1) (2 ^ k) x |a - ↑x| a < x + 2 ^ (k + 5) ∧ (sea_zoom (k + 1) (2 ^ k) x |a - ↑x| a + 2 ^ (k + 5) = x ∨ ↑(sea_zoom (k + 1) (2 ^ k) x |a - ↑x| a) < a) ∧ (sea_zoom (k + 1) (2 ^ k) x |a - ↑x| a + 1 = x + 2 ^ (k + 5) ∨ a ≤ ↑(sea_zoom (k + 1) (2 ^ k) x |a - ↑x| a + 1))
    obtain ⟨lt, low, high⟩ := ih k (by omega) (by omega)
    --> lt : sea_zoom (k + 1) (2 ^ k) x |a - ↑x| a < x + 2 ^ k
    --> low : sea_zoom (k + 1) (2 ^ k) x |a - ↑x| a + 2 ^ k = x ∨ ↑(sea_zoom (k + 1) (2 ^ k) x |a - ↑x| a) < a
    --> high : sea_zoom (k + 1) (2 ^ k) x |a - ↑x| a + 1 = x + 2 ^ k ∨ a ≤ ↑(sea_zoom (k + 1) (2 ^ k) x |a - ↑x| a + 1)
    have near := abs_lt.1 h.2
    --> near : -↑(2 ^ k) < a - ↑x ∧ a - ↑x < ↑(2 ^ k)
    refine ⟨by omega, .inr (low.elim ?_ id), .inr (high.elim ?_ id)⟩ <;> intro e <;>
      rify at e near ⊢ <;> linarith
  --> h : ¬(5 < n + 1 ∧ |a - ↑x| < ↑(2 ^ n / 32))
  --> ⊢ sea_digits (n + 1) (2 ^ n) (x - 2 ^ n) a < x + 2 ^ n ∧ (sea_digits (n + 1) (2 ^ n) (x - 2 ^ n) a + 2 ^ n = x ∨ ↑(sea_digits (n + 1) (2 ^ n) (x - 2 ^ n) a) < a) ∧ (sea_digits (n + 1) (2 ^ n) (x - 2 ^ n) a + 1 = x + 2 ^ n ∨ a ≤ ↑(sea_digits (n + 1) (2 ^ n) (x - 2 ^ n) a + 1))
  · obtain ⟨lt, low, high⟩ := digits_spec (n + 1) (x - 2 ^ n) a
    --> lt : sea_digits (n + 1) (2 ^ (n + 1) / 2) (x - 2 ^ n) a < x - 2 ^ n + 2 ^ (n + 1)
    --> low : sea_digits (n + 1) (2 ^ (n + 1) / 2) (x - 2 ^ n) a = x - 2 ^ n ∨ ↑(sea_digits (n + 1) (2 ^ (n + 1) / 2) (x - 2 ^ n) a) < a
    --> high : sea_digits (n + 1) (2 ^ (n + 1) / 2) (x - 2 ^ n) a + 1 = x - 2 ^ n + 2 ^ (n + 1) ∨ a ≤ ↑(sea_digits (n + 1) (2 ^ (n + 1) / 2) (x - 2 ^ n) a + 1)
    rw [show 2 ^ (n + 1) / 2 = 2 ^ n by omega] at lt low high
    --> lt : sea_digits (n + 1) (2 ^ n) (x - 2 ^ n) a < x - 2 ^ n + 2 ^ (n + 1)
    --> low : sea_digits (n + 1) (2 ^ n) (x - 2 ^ n) a = x - 2 ^ n ∨ ↑(sea_digits (n + 1) (2 ^ n) (x - 2 ^ n) a) < a
    --> high : sea_digits (n + 1) (2 ^ n) (x - 2 ^ n) a + 1 = x - 2 ^ n + 2 ^ (n + 1) ∨ a ≤ ↑(sea_digits (n + 1) (2 ^ n) (x - 2 ^ n) a + 1)
    exact ⟨by omega, low.imp_left (by omega), high.imp_left (by omega)⟩

/-- So bisection about the middle also rounds down, and stops at the ends of its range. -/
theorem centred_spec (n : ℕ) (a : ℝ) :
    letI y := sea_centred (n + 1) (2 ^ n) a
    y < 2 ^ (n + 1) ∧ (y = 0 ∨ y < a) ∧ (y + 1 = 2 ^ (n + 1) ∨ a ≤ (y + 1 : ℕ)) := by
  simpa only [sea_centred, pow_succ, mul_two, Nat.add_eq_right] using zoom_spec (n := n) a le_rfl

/-- The checker's conversion of a real number is right, up to the `n` bits that it skips. -/
theorem isWide_wide (h : |a| ≤ 1) (hn : n = 0 ∨ n = 5) : IsWide (sea_wide n a) a (2 ^ n) := by
  obtain ⟨lt, key⟩ := centred_spec (55 - n) ((a + 1) * (2 ^ (55 - n) : ℕ) + 0.49997)
  --> lt : sea_centred (55 - n + 1) (2 ^ (55 - n)) ((a + 1) * ↑(2 ^ (55 - n)) + 0.49997) < 2 ^ (55 - n + 1)
  rw [IsWide, sea_wide, show 56 - n = 55 - n + 1 by omega]
  --> ⊢ sea_centred (55 - n + 1) (2 ^ (55 - n)) ((a + 1) * ↑(2 ^ (55 - n)) + 0.49997) * 2 ^ n ≤ 2 ^ 56 ∧ |a| ≤ 1 ∧ |↑(sea_centred (55 - n + 1) (2 ^ (55 - n)) ((a + 1) * ↑(2 ^ (55 - n)) + 0.49997) * 2 ^ n) - 2 ^ 55 * (a + 1)| ≤ 2 ^ n
  generalize sea_centred _ _ _ = y at *
  --> y : ℕ;  lt : y < 2 ^ (55 - n + 1)
  --> key : (y = 0 ∨ ↑y < (a + 1) * ↑(2 ^ (55 - n)) + 0.49997) ∧ (y + 1 = 2 ^ (55 - n + 1) ∨ (a + 1) * ↑(2 ^ (55 - n)) + 0.49997 ≤ ↑(y + 1))
  --> ⊢ y * 2 ^ n ≤ 2 ^ 56 ∧ |a| ≤ 1 ∧ |↑(y * 2 ^ n) - 2 ^ 55 * (a + 1)| ≤ 2 ^ n
  rify at key
  --> key : (↑y = 0 ∨ ↑y < (a + 1) * 2 ^ (55 - n) + 0.49997) ∧ (↑y + 1 = 2 ^ (55 - n + 1) ∨ (a + 1) * 2 ^ (55 - n) + 0.49997 ≤ ↑y + 1)
  rcases hn with rfl | rfl <;> norm_num1 at lt key ⊢ <;> push_cast <;> grind

theorem isWide_word (h : x < 2 ^ 32) : IsWide (0x1000000 * x) (word x) 0 := by
  have : (0 : ℝ) ≤ x ∧ (x : ℝ) < 2 ^ 32 := mod_cast ⟨x.zero_le, h⟩
  rw [IsWide, word]; push_cast; /-> ⊢ 16777216 * x ≤ 72057594037927936 ∧ |↑x / 2 ^ 31 - 1| ≤ 1 ∧ |16777216 * ↑x - 2 ^ 55 * (↑x / 2 ^ 31 - 1 + 1)| ≤ 0 -/ grind

/-- A wide product drops the product of the low halves, and rounds down. -/
theorem IsWide.mul (h : IsWide x a e) (h' : IsWide y b e') :
    |sea_wide_mul x y - 2 ^ 55 * (a * b + 1)| ≤ 3 + (e + e') := by
  have unit {x : ℕ} (h : x ≤ 2 ^ 56) : |(x / 2 ^ 55 - 1 : ℝ)| ≤ 1 := by
    rify at h; /-> h : ↑x ≤ 2 ^ 56 -/ grind [x.cast_nonneg (α := ℝ)]
  refine (abs_sub_le _ (2 ^ 55 * ((x / 2 ^ 55 - 1) * (y / 2 ^ 55 - 1) + 1) : ℝ) _).trans
    (add_le_add ?_ ?_)
  --> ⊢ |↑(sea_wide_mul x y) - 2 ^ 55 * ((↑x / 2 ^ 55 - 1) * (↑y / 2 ^ 55 - 1) + 1)| ≤ 3
  · have split := congr($(x.div_add_mod 0x10000000) * $(y.div_add_mod 0x10000000))
    --> split : (268435456 * (x / 268435456) + x % 268435456) * (268435456 * (y / 268435456) + y % 268435456) = x * y
    have low := Nat.mul_lt_mul'' (x.mod_lt (y := 0x10000000) (by simp))
      (y.mod_lt (y := 0x10000000) (by simp))
    --> low : x % 268435456 * (y % 268435456) < 268435456 * 268435456
    have := (abs_le.1 (abs_mul_le (unit h.1) (unit h'.1))).1
    --> this : -(1 * 1) ≤ (↑x / 2 ^ 55 - 1) * (↑y / 2 ^ 55 - 1)
    simp only [sea_wide_mul, cast_tsub]
    --> ⊢ |max (↑(2 * (x / 268435456 * (y / 268435456)) + (x / 268435456 * (y % 268435456) + x % 268435456 * (y / 268435456)) / 134217728 + 72057594037927936) - ↑(x + y)) 0 - …| ≤ 3
    generalize x / 0x10000000 = p, y / 0x10000000 = q, x % 0x10000000 = r, y % 0x10000000 = s at *
    --> p q r s : ℕ;  split : (268435456 * p + r) * (268435456 * q + s) = x * y
    --> low : r * s < 268435456 * 268435456
    --> ⊢ |max (↑(2 * (p * q) + (p * s + r * q) / 134217728 + 72057594037927936) - ↑(x + y)) 0 - …| ≤ 3
    have round := div_bounds (d := 0x8000000) (p * s + r * q) (by simp)
    --> round : ↑134217728 * ↑((p * s + r * q) / 134217728) ≤ ↑(p * s + r * q) ∧ ↑(p * s + r * q) < ↑134217728 * (↑((p * s + r * q) / 134217728) + 1)
    have pos := (r * s).cast_nonneg (α := ℝ)
    --> pos : 0 ≤ ↑(r * s)
    rify at split low
    --> split : (268435456 * ↑p + ↑r) * (268435456 * ↑q + ↑s) = ↑x * ↑y
    --> low : ↑r * ↑s < 268435456 * 268435456
    push_cast at round pos ⊢
    --> round : 134217728 * ↑((p * s + r * q) / 134217728) ≤ ↑p * ↑s + ↑r * ↑q ∧ ↑p * ↑s + ↑r * ↑q < 134217728 * …
    --> pos : 0 ≤ ↑r * ↑s
    --> ⊢ |max (2 * (↑p * ↑q) + ↑((p * s + r * q) / 134217728) + 72057594037927936 - (↑x + ↑y)) 0 - …| ≤ 3
    rw [abs_le, le_sub_iff_add_le, sub_le_iff_le_add]
    --> ⊢ -3 + … ≤ max (2 * (↑p * ↑q) + ↑((p * s + r * q) / 134217728) + 72057594037927936 - (↑x + ↑y)) 0 ∧ max (2 * (↑p * ↑q) + ↑((p * s + r * q) / 134217728) + 72057594037927936 - (↑x + ↑y)) 0 ≤ 3 + 2 ^ 55 * ((↑x / 2 ^ 55 - 1) * (↑y / 2 ^ 55 - 1) + 1)
    exact ⟨le_max_of_le_left (by linarith), max_le (by linarith) (by linarith)⟩
  --> ⊢ |2 ^ 55 * ((↑x / 2 ^ 55 - 1) * (↑y / 2 ^ 55 - 1) + 1) - 2 ^ 55 * (a * b + 1)| ≤ e + e'
  · convert (abs_add_le ..).trans
      (add_le_add (abs_mul_le h.2.2 (unit h'.1)) (abs_mul_le h.abs_le_one h'.2.2)) using 2 <;> ring

theorem sea_twin_lt (x y : ℕ) : sea_twin x y < 2 ^ 64 := by unfold sea_twin; /-> ⊢ x % 4294967296 + 4294967296 * (y % 4294967296) < 2 ^ 64 -/ omega

theorem sea_twin_mul_comm (x y : ℕ) : sea_twin_mul x y = sea_twin_mul y x := by
  simp only [sea_twin_mul]; /-> ⊢ x % 4294967296 * (y % 4294967296) / 2048 + x / 4294967296 * (y / 4294967296) / 2048 + 9007199254740992 - (x % 4294967296 + y % 4294967296 + (x / 4294967296 + y / 4294967296)) * 1048576 = y % 4294967296 * (x % 4294967296) / 2048 + y / 4294967296 * (x / 4294967296) / 2048 + 9007199254740992 - (y % 4294967296 + x % 4294967296 + (y / 4294967296 + x / 4294967296)) * 1048576 -/ ring_nf

theorem sea_twin_mul_le (hx : x < 2 ^ 64) (hy : y < 2 ^ 64) : sea_twin_mul x y ≤ 2 ^ 53 := by
  have le {a b : ℕ} (ha : a ≤ 2 ^ 32) (hb : b ≤ 2 ^ 32) : a * b ≤ (a + b) * 2 ^ 31 := by nlinarith
  have low := @le (x % 0x100000000) (y % 0x100000000) (by omega) (by omega)
  --> low : x % 4294967296 * (y % 4294967296) ≤ (x % 4294967296 + y % 4294967296) * 2 ^ 31
  have high := @le (x / 0x100000000) (y / 0x100000000) (by omega) (by omega)
  --> high : x / 4294967296 * (y / 4294967296) ≤ (x / 4294967296 + y / 4294967296) * 2 ^ 31
  simp only [sea_twin_mul]; /-> ⊢ x % 4294967296 * (y % 4294967296) / 2048 + x / 4294967296 * (y / 4294967296) / 2048 + 9007199254740992 - (x % 4294967296 + y % 4294967296 + (x / 4294967296 + y / 4294967296)) * 1048576 ≤ 2 ^ 53 -/ omega

/-- The checker adds `n ≤ d` products of twins to an offset that has room for `d` of them. So it can
change the sign of their sum without leaving the natural numbers. -/
theorem cast_signed_sum {x y : ℕ → ℕ} (hx : ∀ c, x c < 2 ^ 64) (hy : ∀ c, y c < 2 ^ 64) (hn : n ≤ d)
    (sign : ℕ) :
    letI offset := 0x10000000000000 * d
    letI total := offset - 0x10000000000000 * n + ∑ c ∈ range n, sea_twin_mul (x c) (y c)
    ((if sign % 2 = 0 then total else 2 * offset - total : ℕ) : ℝ) =
      offset + (-1) ^ sign * ∑ c ∈ range n, (sea_twin_mul (x c) (y c) - 2 ^ 52 : ℝ) := by
  have le := sum_le_card_nsmul (range n) _ _ fun c _ => sea_twin_mul_le (hx c) (hy c)
  --> le : ∑ c ∈ range n, sea_twin_mul (x c) (y c) ≤ #(range n) • 2 ^ 53
  rw [card_range, smul_eq_mul] at le
  --> le : ∑ c ∈ range n, sea_twin_mul (x c) (y c) ≤ n * 2 ^ 53
  simp only [sum_sub_distrib, ← Nat.cast_sum, neg_one_pow_eq_ite, Nat.even_iff]
  --> ⊢ … = ↑(4503599627370496 * d) + (if sign % 2 = 0 then 1 else -1) * (↑(∑ c ∈ range n, sea_twin_mul (x c) (y c)) - ∑ x ∈ range n, 2 ^ 52)
  split_ifs <;> simp (disch := omega) [Nat.cast_sub] <;> ring

/-- The product of two twins rounds down twice. -/
theorem abs_twin_mul_sub_le (hx : x < 2 ^ 64) (hy : y < 2 ^ 64) :
    |sea_twin_mul x y - 2 ^ 51 * (2 + ∑ j ∈ range 2, word (sea_half x j) * word (sea_half y j))| ≤
      2 := by
  have half {x} (h : x < 2 ^ 64) (j) : |word (sea_half x j)| ≤ 1 :=
    (isWide_word (by grind [sea_half])).abs_le_one
  have key (j) := And.intro (div_bounds (d := 2048) (sea_half x j * sea_half y j) (by simp))
    (abs_le.1 (abs_mul_le (half hx j) (half hy j))).1
  --> key : ∀ (j : ℕ), (↑2048 * ↑(sea_half x j * sea_half y j / 2048) ≤ ↑(sea_half x j * sea_half y j) ∧ ↑(sea_half x j * sea_half y j) < ↑2048 * (↑(sea_half x j * sea_half y j / 2048) + 1)) ∧ -(1 * 1) ≤ word (sea_half x j) * word (sea_half y j)
  have both := And.intro (key 0) (key 1)
  simp only [sum_range_succ, sum_range_zero, sea_twin_mul, cast_tsub, word, sea_half] at both ⊢
  push_cast at both ⊢
  --> ⊢ |max (↑(x % 4294967296 * (y % 4294967296) / 2048) + ↑(x / 4294967296 * (y / 4294967296) / 2048) + 9007199254740992 - (↑(x % 4294967296) + ↑(y % 4294967296) + (↑(x / 4294967296) + ↑(y / 4294967296))) * 1048576) 0 - 2 ^ 51 * (2 + (0 + (↑(x % 4294967296) / 2 ^ 31 - 1) * (↑(y % 4294967296) / 2 ^ 31 - 1) + (↑(x / 4294967296) / 2 ^ 31 - 1) * (↑(y / 4294967296) / 2 ^ 31 - 1)))| ≤ 2
  rw [abs_le, le_sub_iff_add_le, sub_le_iff_le_add]
  exact ⟨le_max_of_le_left (by linarith), max_le (by linarith) (by linarith)⟩

end Jellium.Sharp.Sea

end

end Jellium.Upper.Sharp.Sea.Word

section Jellium.Upper.Sharp.Strip.Cap

/-!
# The size of the density matrix, in whole numbers

The bounds on the minors in `Joint.lean` consist of sums, products and minima of nonnegative
numbers, and of one rising function. So the checker may round up at every step, and use natural
numbers in place of balls. That is much faster.

These natural numbers must stay below `2⁶⁴`, so a large one stands for infinity. The main statement
is `StripChecks.term_le_quick`.
-/

open Real Numerics Jellium.Math Jellium.Growth

namespace Jellium.Sharp

/-- The number `x` isn't negative, and it is at most `n` units, unless `n` is huge. A plain cap has
`k = 1`, and a wide one has `k = 2`. -/
structure IsCap (k n : ℕ) (x : ℝ) : Prop where
  nonneg : 0 ≤ x
  le : n < 0x80000000 ^ k → x ≤ n / 0x100000 ^ k

variable {A B : ComplexEnds} {p : ComplexPoint} {k m n c cx cy cu cv s d e xx yy xy yx : ℕ}
  {x y : ℝ}

theorem isCap_one : IsCap 1 0x100000 1 := ⟨zero_le_one, by simp⟩

theorem isCap_cap (pos : 0 ≤ x) (le : x ≤ y := by rfl) : IsCap 1 (strip_cap y) x := by
  refine ⟨pos, fun lt => ?_⟩
  --> lt : strip_cap y < 2147483648 ^ 1  ⊢ x ≤ ↑(strip_cap y) / 1048576 ^ 1
  have high := (Sea.digits_spec 31 0 (0x100000 * y + 0.000314)).2.2
  --> high : sea_digits 31 (2 ^ 31 / 2) 0 (1048576 * y + 314e-6) + 1 = 0 + 2 ^ 31 ∨ 1048576 * y + 314e-6 ≤ ↑(sea_digits 31 (2 ^ 31 / 2) 0 (1048576 * y + 314e-6) + 1)
  rw [show 2 ^ 31 / 2 = 0x40000000 by norm_num, ← strip_cap] at high
  --> high : strip_cap y = 0 + 2 ^ 31 ∨ 1048576 * y + 314e-6 ≤ ↑(strip_cap y)
  linarith [high.resolve_left lt.ne]

namespace IsCap

theorem add (h : IsCap k m x) (h' : IsCap k n y) : IsCap k (m + n) (x + y) :=
  ⟨add_nonneg h.nonneg h'.nonneg,
    fun _ => by grw [h.le (by omega), h'.le (by omega), Nat.cast_add, add_div]⟩

protected theorem min (h : IsCap k m x) (h' : IsCap k n y) : IsCap k (min m n) (min x y) :=
  min_rec' (IsCap k · _) ⟨le_min h.nonneg h'.nonneg, (min_le_of_left_le <| h.le ·)⟩
    ⟨le_min h.nonneg h'.nonneg, (min_le_of_right_le <| h'.le ·)⟩

theorem wide (h : IsCap 1 m x) (h' : IsCap 1 n y) : IsCap 2 (strip_wide m n) (x * y) := by
  refine ⟨mul_nonneg h.nonneg h'.nonneg, ?_⟩
  --> ⊢ strip_wide m n < 2147483648 ^ 2 → x * y ≤ ↑(strip_wide m n) / 1048576 ^ 2
  unfold strip_wide
  --> ⊢ (if max m n < 2147483648 then m * n else 4611686018427387904) < 2147483648 ^ 2 → x * y ≤ ↑(if max m n < 2147483648 then m * n else 4611686018427387904) / 1048576 ^ 2
  split <;> intro <;> [skip; omega]
  --> h✝ : max m n < 2147483648;  a✝ : m * n < 2147483648 ^ 2  ⊢ x * y ≤ ↑(m * n) / 1048576 ^ 2
  exact (mul_le_mul (h.le (by omega)) (h'.le (by omega)) h'.nonneg (by positivity)).trans_eq
    (by push_cast; /-> ⊢ ↑m / 1048576 ^ 1 * (↑n / 1048576 ^ 1) = ↑m * ↑n / 1048576 ^ 2 -/ ring)

theorem mul (h : IsCap 1 m x) (h' : IsCap 1 n y) : IsCap 1 (strip_times m n) (x * y) := by
  refine ⟨(h.wide h').nonneg, fun lt => ?_⟩
  --> lt : strip_times m n < 2147483648 ^ 1  ⊢ x * y ≤ ↑(strip_times m n) / 1048576 ^ 1
  have round := (Sea.div_bounds (strip_wide m n) (d := 0x100000) (by simp)).2
  --> round : ↑(strip_wide m n) < ↑1048576 * (↑(strip_wide m n / 1048576) + 1)
  push_cast [strip_times] at lt round ⊢
  --> lt : strip_wide m n / 1048576 + 1 < 2147483648
  --> round : ↑(strip_wide m n) < 1048576 * (↑(strip_wide m n / 1048576) + 1)
  --> ⊢ x * y ≤ (↑(strip_wide m n / 1048576) + 1) / 1048576 ^ 1
  linarith [(h.wide h').le (by omega)]

/-- A leg rises with its sway, since it falls with the ratio of the two norms of its hole. -/
theorem leg (h : IsCap 1 n x) (hp : AtHeight c p) :
    IsCap 1 (strip_leg_cap c n) (strip_leg c x) := by
  obtain ⟨pos, free⟩ := And.intro h.nonneg (one_pos.trans_le hp.one_le_free)
  --> pos : 0 ≤ x;  free : 0 < strip_free c
  have norm : strip_free c ≤ strip_norm c := le_max_left ..
  have := free.trans_le norm
  --> this : 0 < strip_norm c
  let ratio (x : ℝ) := (strip_free c / (strip_norm c + x * (4 + x) / 8)) ^ 2
  have one : ratio x ≤ 1 := pow_le_one₀ (by positivity) <|
    div_le_one_of_le₀ (le_add_of_le_of_nonneg norm (by positivity)) (by positivity)
  have falls {r : ℝ} (le : r ≤ ratio x) :
      strip_leg c x ≤ strip_free c * (1.65 - r * (0.8 - 0.15 * r)) :=
    mul_le_mul_of_nonneg_left (by nlinarith only [le, one]) free.le
  refine isCap_cap (mul_nonneg free.le (by nlinarith only [one])) ?_
  --> ⊢ strip_leg c x ≤ if min (n / 1024) 16384 < 16384 then strip_leg c (↑(min (n / 1024) 16384 + 1) / 1024) else strip_free c * 1.65
  split_ifs with lt
  --> lt : min (n / 1024) 16384 < 16384  ⊢ strip_leg c x ≤ strip_leg c (↑(min (n / 1024) 16384 + 1) / 1024)
  · have : x ≤ (min (n / 1024) 16384 + 1 : ℕ) / 1024 :=
      (h.le (by omega)).trans <| by rw [div_le_div_iff₀ (by simp) (by simp)]; norm_cast; /-> ⊢ n * 1024 ≤ (min (n / 1024) 16384 + 1) * 1048576 ^ 1 -/ omega
    exact falls (by unfold ratio; /-> ⊢ (strip_free c / (strip_norm c + ↑(min (n / 1024) 16384 + 1) / 1024 * (4 + ↑(min (n / 1024) 16384 + 1) / 1024) / 8)) ^ 2 ≤ (strip_free c / (strip_norm c + x * (4 + x) / 8)) ^ 2 -/ gcongr)
  --> lt : ¬min (n / 1024) 16384 < 16384  ⊢ strip_leg c x ≤ strip_free c * 1.65
  · simpa using falls (sq_nonneg _)

end IsCap

namespace StripChecks

variable (H : StripChecks) (L : Layout cx cy cu cv d e xx yy xy yx A B) (hs : s < 2)
include H L hs

/-- The sway consists of sums and products of nonnegative numbers, so its copy is a cap. -/
theorem isCap_sway :
    IsCap 1 (strip_sway_cap s cx cy cu cv d e xx yy xy yx)
      (strip_sway s cx cy cu cv d e xx yy xy yx) := by
  have sees (c n s) : IsCap 1 (strip_sees_cap cy c n s) (strip_sees cy c n s) :=
    isCap_cap (by unfold strip_sees strip_free; /-> hs : s✝ < 2;  c n : ℕ  ⊢ 0 ≤ √(strip_pair 0 0 s cy c n) + 2 * (rexp ((strip_beyond (3 * cy) 2 0 + 3 * strip_beyond (3 * c + s) 2 0) / 2) * (strip_hole_error * have t := 2 * strip_height cy + 1e-2; √(((t - 1) * rexp t + (t + 1) * rexp (-t)) / (4 * π ^ 2 * t ^ 3) / strip_density))) -/ positivity [H.hole_error_nonneg])
  have clash {c c' n p q t} (h : Linked c c' n p q) (ht : t < 2) :=
    isCap_cap (H.clash h ht hs).nonneg le_rfl
  --> clash : ∀ {c c' n : ℕ} {p q : ComplexPoint} {t : ℕ}, Linked c c' n p q → t < 2 → IsCap 1 (strip_cap (strip_clash t s c c' n)) (strip_clash t s c c' n)
  have other := isCap_one.add (clash L.second hs)
  --> other : IsCap 1 (1048576 + strip_cap (strip_clash s s cu cv e)) (1 + strip_clash s s cu cv e)
  exact (isCap_one.add (other.mul ((clash L.fst two_pos).add (clash L.cross two_pos)))).mul
    ((sees ..).add (other.mul ((sees ..).add (sees ..))))

/-- **Whole numbers only enlarge the term.** -/
theorem term_le_quick {first second cross back : ℕ} {A' B'}
    (lines : HasLines (strip_line 0 first) (strip_line 0 second) (strip_line c cross)
      (strip_line c back) A' B') :
    strip_term s cx cy cu cv d e xx yy xy yx (strip_line 0 first) (strip_line 0 second)
        (strip_line c cross) (strip_line c back) ≤
      strip_quick_term s cx cy cu cv d e xx yy xy yx c first second cross back := by
  unfold strip_quick_term
  extract_lets line _ _ _ _ minor _
  --> line : ℕ → ℕ → ℕ;  minor : ℕ;  growth✝ : ℝ
  --> ⊢ … ≤ if minor < 4611686018427387904 then growth✝ * (↑minor / 1099511627776) else strip_term s cx cy cu cv d e xx yy xy yx (strip_line 0 first) (strip_line 0 second) (strip_line c cross) (strip_line c back)
  split_ifs with lt; swap; /-> lt : ¬minor < 4611686018427387904  ⊢ strip_term s cx cy cu cv d e xx yy xy yx (strip_line 0 first) (strip_line 0 second) (strip_line c cross) (strip_line c back) ≤ strip_term s cx cy cu cv d e xx yy xy yx (strip_line 0 first) (strip_line 0 second) (strip_line c cross) (strip_line c back) -/ rfl
  --> lt : minor < 4611686018427387904  ⊢ … ≤ growth✝ * (↑minor / 1099511627776)
  have along {c n p} (h : HasLine p (strip_line c n)) : IsCap 1 (line c n) (strip_line c n) :=
    isCap_cap ((norm_nonneg _).trans h.1) le_rfl
  obtain ⟨⟨first, second⟩, cross, back⟩ :=
    And.intro (And.intro (along lines.first) (along lines.second))
      (And.intro (along lines.cross) (along lines.back))
  -- The sways and the legs of the four ends.
  --> lines : HasLines (strip_line 0 first✝) (strip_line 0 second✝) (strip_line c cross✝) (strip_line c back✝) A' B'
  --> first : IsCap 1 (line 0 first✝) (strip_line 0 first✝)
  --> second : IsCap 1 (line 0 second✝) (strip_line 0 second✝)
  --> cross : IsCap 1 (line c cross✝) (strip_line c cross✝)
  --> back : IsCap 1 (line c back✝) (strip_line c back✝)
  --> ⊢ strip_term s cx cy cu cv d e xx yy xy yx (strip_line 0 first✝) (strip_line 0 second✝) (strip_line c cross✝) (strip_line c back✝) ≤ growth✝ * (↑minor / 1099511627776)
  obtain ⟨x, y⟩ := And.intro (H.isCap_sway L.adjoint hs) (H.isCap_sway L hs)
  --> x : IsCap 1 (strip_sway_cap s cy cx cv cu d e yy xx yx xy) (strip_sway s cy cx cv cu d e yy xx yx xy)
  --> y : IsCap 1 (strip_sway_cap s cx cy cu cv d e xx yy xy yx) (strip_sway s cx cy cu cv d e xx yy xy yx)
  obtain ⟨u, v⟩ := And.intro (H.isCap_sway L.comm.adjoint hs) (H.isCap_sway L.comm hs)
  --> u : IsCap 1 (strip_sway_cap s cv cu cy cx e d yy xx xy yx) (strip_sway s cv cu cy cx e d yy xx xy yx)
  --> v : IsCap 1 (strip_sway_cap s cu cv cx cy e d xx yy yx xy) (strip_sway s cu cv cx cy e d xx yy yx xy)
  obtain ⟨X, Y⟩ := And.intro (x.leg L.first.left) (y.leg L.first.right)
  --> X : IsCap 1 (strip_leg_cap cx (strip_sway_cap s cy cx cv cu d e yy xx yx xy)) (strip_leg cx (strip_sway s cy cx cv cu d e yy xx yx xy))
  --> Y : IsCap 1 (strip_leg_cap cy (strip_sway_cap s cx cy cu cv d e xx yy xy yx)) (strip_leg cy (strip_sway s cx cy cu cv d e xx yy xy yx))
  obtain ⟨U, V⟩ := And.intro (u.leg L.second.left) (v.leg L.second.right)
  --> U : IsCap 1 (strip_leg_cap cu (strip_sway_cap s cv cu cy cx e d yy xx xy yx)) (strip_leg cu (strip_sway s cv cu cy cx e d yy xx xy yx))
  --> V : IsCap 1 (strip_leg_cap cv (strip_sway_cap s cu cv cx cy e d xx yy yx xy)) (strip_leg cv (strip_sway s cu cv cx cy e d xx yy yx xy))
  refine mul_le_mul_of_nonneg_left ((IsCap.le (k := 2) ?_ lt).trans_eq (by norm_num))
    (by unfold strip_own strip_cross; positivity)
  unfold minor
  split
  --> h✝ : s = 0
  --> ⊢ IsCap 2 (strip_double_cap cx cy cu cv x✝ y✝ u✝ v✝ (line 0 first✝) (line 0 second✝) (line c cross✝) (line c back✝)) (strip_double cx cy cu cv (strip_sway s cy cx cv cu d e yy xx yx xy) (strip_sway s cx cy cu cv d e xx yy xy yx) (strip_sway s cv cu cy cx e d yy xx xy yx) (strip_sway s cu cv cx cy e d xx yy yx xy) (strip_line 0 first✝) (strip_line 0 second✝) (strip_line c cross✝) (strip_line c back✝))
  · exact ((X.mul Y).wide (U.mul V)).min <|
      .min (((first.add (X.mul y)).wide (second.add (U.mul v))).add
          ((back.wide (cross.add (X.mul v))).add (cross.wide (U.mul y))))
        (((first.add (Y.mul x)).wide (second.add (V.mul u))).add
          ((cross.wide (back.add (Y.mul u))).add (back.wide (V.mul x))))
  --> h✝ : ¬s = 0
  --> ⊢ IsCap 2 (strip_wide (strip_single_cap cx cy x✝ y✝ (line 0 first✝)) (strip_single_cap cu cv u✝ v✝ (line 0 second✝))) (strip_single cx cy (strip_sway s cy cx cv cu d e yy xx yx xy) (strip_sway s cx cy cu cv d e xx yy xy yx) (strip_line 0 first✝) * strip_single cu cv (strip_sway s cv cu cy cx e d yy xx xy yx) (strip_sway s cu cv cx cy e d xx yy yx xy) (strip_line 0 second✝))
  · exact ((X.mul Y).min ((first.add (X.mul y)).min (first.add (Y.mul x)))).wide
      ((U.mul V).min ((second.add (U.mul v)).min (second.add (V.mul u))))

end StripChecks

end Jellium.Sharp

end Jellium.Upper.Sharp.Strip.Cap

/-!
----------------------------------------------------------------------------------------------------
# Chapter 8. The charges of the move

The move turns a dipole into two point charges, its *tips*, and a smooth *cloud*, whose partial
waves we tabulate.

* `Charge.Envelope`: Gaussian envelopes of the move
* `Dipoles.RealY`: Real spherical harmonics
* `Sharp.PlaneWave`: The partial waves of a plane wave
* `Charge.Spheres`: The partial waves of the charge of a dipole
* `Charge.Move`: The move of the certificate, its envelopes and its kernel
* `Charge.Tables`: The checker's partial waves of the charges
* `Sharp.Globe`: Finite sums over the positions of two dipoles
* `Sharp.Isotropy`: Isotropic functions of two axes and a vector
* `Charge.Ewald`: Ewald's split of the energy of two dipoles
* `Charge.Soft`: The soft energy as a finite sum
* `Charge.Swing`: The imaginary part of the move's phase
-/

section Jellium.Upper.Sharp.Charge.Envelope

/-!
# Gaussian envelopes of the move

If `W - 1` is below a Gaussian in a tube of complex momenta, then the charge of a dipole falls
exponentially with its length. Its transform extends to twice that tube, since only half of the
wave vector enters each momentum.

Both facts come from shifting a contour. `Tube κ b f` says that `f` continues analytically by `κ` in
every direction, with the bound `b` at the real part. `Strip` says the same for one variable. The
main statements are `norm_kernel_le`, `norm_cloud_le` and `Envelope.isCharge`.
-/

open MeasureTheory Real Jellium.Math Jellium.Kick Jellium.Dipoles
open Complex (I)
open scoped Shortcuts ComplexConjugate

namespace Jellium.Sharp

/-- The value at the origin of the kernel of `H * gaussian a`. -/
noncomputable def kernelSize (a H : ℝ) : ℝ := H * gaussianMass a / (2 * π) ^ 3

/-- A bound on both tips and the cloud together. -/
noncomputable def chargeSize (a H : ℝ) : ℝ := 2 * kernelSize a H + kernelSize (2 * a) (H ^ 2)

variable {W : Move} {κ a H Y : ℝ}

theorem norm_fourierFactor : ‖((((2 * π) ^ 3)⁻¹ : ℝ) : ℂ)‖ ≤ ((2 * π) ^ 3)⁻¹ :=
  (Complex.norm_of_nonneg (by positivity)).le

/-- A symbol with a Gaussian envelope in a tube of width `κ` has a kernel that falls like
`exp (-κ |x|)`. -/
theorem norm_kernelOf_le_of_tube {f : Space → ℂ} (h : Tube κ (H * gaussian a ·) f) (ha : 0 < a)
    (x : Space) : ‖kernelOf f x‖ ≤ kernelSize a H * exp (-(κ * ‖x‖)) :=
  (norm_mul_le_of_le norm_fourierFactor
    (h.norm_hat_le ⟨(integrable_gaussian ha).const_mul _, le_rfl⟩ x)).trans_eq
    (by rw [integral_const_mul, integral_gaussian_eq_mass ha, kernelSize]; /-> ⊢ ((2 * π) ^ 3)⁻¹ * (H * gaussianMass a * rexp (-(κ * ‖x‖))) = H * gaussianMass a / (2 * π) ^ 3 * rexp (-(κ * ‖x‖)) -/ ring)

namespace Move

/-- At the momenta `x + i y` with `|y| ≤ κ`, the symbol is within `H exp (-a x²)` of 1. -/
structure Envelope (W : Move) (κ a H : ℝ) : Prop where
  κ_pos : 0 < κ
  rate_pos : 0 < a
  /-- `IsSquareOf t x y` holds if `t` is the square of a complex vector whose real and imaginary
  parts have the lengths `x` and `y`. -/
  le {t : ℂ} {x y : ℝ} : IsSquareOf t x y → |y| ≤ κ → ‖W.symbolSubOne t‖ ≤ H * exp (-a * x ^ 2)

@[fun_prop]
theorem differentiable_symbolSubOne (W : Move) : Differentiable ℂ W.symbolSubOne :=
  (W.entire.mul_const _).cexp.sub_const 1

@[fun_prop]
theorem continuous_symbolSubOne (W : Move) : Continuous W.symbolSubOne :=
  W.differentiable_symbolSubOne.continuous

@[fun_prop]
theorem continuous_symbol (W : Move) : Continuous W.symbol := by
  simpa using W.isSymbol.schwartz.continuous.add_const 1

namespace Envelope

/-- If the phase has a bounded imaginary part, then `W - 1` is below each power of it up to the
first. So we can trade a steep envelope for a low one. -/
theorem of_phase {swing power : ℝ} (hκ : 0 < κ) (ha : 0 < a) (hH : 0 < H) (hp : power ∈ Set.Ioc 0 1)
    (h : ∀ {t x y},
      IsSquareOf t x y → |y| ≤ κ → |(W.θ t).im| ≤ swing ∧ ‖W.θ t‖ ≤ H * exp (-a * x ^ 2)) :
    W.Envelope κ (a * power) ((exp swing + 1) * exp (log H * power)) := by
  refine ⟨hκ, mul_pos ha hp.1, fun {t x y} ht hy => ?_⟩
  --> t : ℂ;  x y : ℝ;  ht : IsSquareOf t x y;  hy : |y| ≤ κ
  --> ⊢ ‖W.symbolSubOne t‖ ≤ (rexp swing + 1) * rexp (log H * power) * rexp (-(a * power) * x ^ 2)
  obtain ⟨im, size⟩ := h ht hy
  --> im : |(W.θ t).im| ≤ swing;  size : ‖W.θ t‖ ≤ H * rexp (-a * x ^ 2)
  have hz : (W.θ t * I).re ≤ swing := by simpa using (neg_le_abs _).trans im
  have hb (w : ℂ) (hw : w.re ≤ swing) := w.norm_exp.trans_le (exp_le_exp.2 hw)
  --> hb : ∀ (w : ℂ), w.re ≤ swing → ‖Complex.exp w‖ ≤ rexp swing
  rw [← exp_log hH, ← exp_add] at size
  --> size : ‖W.θ t‖ ≤ rexp (log H + -a * x ^ 2)
  rw [mul_assoc, ← exp_add, show log H * power + _ = (log H + -a * x ^ 2) * power by ring]
  -- Where the bound on `θ` exceeds 1, we use `|W - 1| ≤ |W| + 1`. Elsewhere we use the mean
  -- value theorem.
  --> ⊢ ‖W.symbolSubOne t‖ ≤ (rexp swing + 1) * rexp ((log H + -a * x ^ 2) * power)
  rcases le_total 0 (log H + -a * x ^ 2) with large | small
  --> large : 0 ≤ log H + -a * x ^ 2
  · exact (norm_sub_le_of_le (hb _ hz) norm_one.le).trans
      (le_mul_of_one_le_right (by positivity) (one_le_exp (mul_nonneg large hp.1.le)))
  --> small : log H + -a * x ^ 2 ≤ 0
  have key := (convex_halfSpace_re_le swing).norm_image_sub_le_of_norm_hasDerivWithin_le (x := 0)
    (fun w _ => w.hasDerivAt_exp.hasDerivWithinAt) hb ((abs_nonneg _).trans im) hz
  --> key : ‖Complex.exp (W.θ t * I) - Complex.exp 0‖ ≤ rexp swing * ‖W.θ t * I - 0‖
  simp only [Complex.exp_zero, sub_zero, norm_mul, Complex.norm_I, mul_one] at key
  --> key : ‖Complex.exp (W.θ t * I) - 1‖ ≤ rexp swing * ‖W.θ t‖
  exact key.trans (mul_le_mul (by simp)
    (size.trans (exp_le_exp.2 (le_mul_of_le_one_right small hp.2))) (norm_nonneg _) (by positivity))

variable (h : W.Envelope κ a H) (x q : Space)
include h

theorem height_nonneg : 0 ≤ H :=
  nonneg_of_mul_nonneg_left
    ((norm_nonneg _).trans (h.le (isSquareOf_sq 0) (by simp [h.κ_pos.le]))) (exp_pos _)

theorem size_nonneg : 0 ≤ kernelSize a H ∧ 0 ≤ kernelSize (2 * a) (H ^ 2) := by
  have := h.height_nonneg
  --> this : 0 ≤ H
  constructor <;> unfold kernelSize gaussianMass <;> positivity

/-- The envelope along a line. -/
theorem strip (k v : Space) (hY : 0 < Y) (hv : Y * ‖v‖ ≤ κ) :
    Strip Y (fun z => H * gaussian a (k + z.re • v)) fun t => W.symbol (k + t • v) - 1 := by
  refine .of_entire (g := fun z => W.symbolSubOne (∑ i, (k i + z * v i) ^ 2)) hY (by fun_prop)
    (fun t => congrArg W.symbolSubOne (by simp [EuclideanSpace.real_norm_sq_eq]))
    fun z hz => h.le (y := ‖z.im • v‖) ?_ (by grw [abs_norm, norm_smul, norm_eq_abs, hz.le, hv])
  --> z : ℂ;  hz : |z.im| < Y
  --> ⊢ IsSquareOf (∑ i, (↑(k.ofLp i) + z * ↑(v.ofLp i)) ^ 2) ‖k + z.re • v‖ ‖z.im • v‖
  convert IsSquareOf.vector (k + z.re • v) (z.im • v) using 3
  --> x✝ : Fin 3;  a✝ : x✝ ∈ Finset.univ
  --> ⊢ ↑(k.ofLp x✝) + z * ↑(v.ofLp x✝) = ↑((k + z.re • v).ofLp x✝) + ↑((z.im • v).ofLp x✝) * I
  apply Complex.ext <;> simp

theorem tube : Tube κ (H * gaussian a ·) (W.symbol · - 1) :=
  ⟨Continuous.measurable (by fun_prop), fun k ω => h.strip k ω h.κ_pos (by simp)⟩

/-- The two momenta of the cloud may both be shifted into the tube. -/
theorem strip_pair (k u v : Space) (hY : 0 < Y) (huv : Y * (‖u‖ + ‖v‖ / 2) ≤ κ) :
    Strip Y (fun z => H ^ 2 * gaussian (a / 2) (q + z.re • v) * gaussian (2 * a) (k + z.re • u))
      fun t => pairSymbol (W.symbol · - 1) (q + t • v) (k + t • u) := by
  have side (s : ℝ) (hs : |s| = 2⁻¹) := h.strip (k + s • q) (u + s • v) hY
    (by grw [norm_add_le, norm_smul, norm_eq_abs, hs, inv_mul_eq_div, huv])
  --> side : ∀ (s : ℝ), |s| = 2⁻¹ → Strip Y (fun z => H * gaussian a (k + s • q + z.re • (u + s • v))) fun t => W.symbol (k + s • q + t • (u + s • v)) - 1
  have e (s t : ℝ) : k + s • q + t • (u + s • v) = k + t • u + s • (q + t • v) := by module
  refine (((side 2⁻¹ (by simp)).mul (side (-2⁻¹) (by simp)).conjugate).congr fun t => ?_).mono
    fun z _ => le_of_eq ?_
  --> t : ℝ
  --> ⊢ (W.symbol (k + 2⁻¹ • q + t • (u + 2⁻¹ • v)) - 1) * (starRingEnd ℂ) (W.symbol (k + -2⁻¹ • q + t • (u + -2⁻¹ • v)) - 1) = …
  · rw [e, e, neg_smul]; /-> ⊢ (W.symbol (k + t • u + 2⁻¹ • (q + t • v)) - 1) * (starRingEnd ℂ) (W.symbol (k + t • u + -(2⁻¹ • (q + t • v))) - 1) = … -/ rfl
  --> z : ℂ;  x✝ : |z.im| < Y
  --> ⊢ H * gaussian a (k + 2⁻¹ • q + z.re • (u + 2⁻¹ • v)) * (H * gaussian a (k + -2⁻¹ • q + ((starRingEnd ℂ) z).re • (u + -2⁻¹ • v))) = …
  rw [e, e, Complex.conj_re, mul_mul_mul_comm, sq, mul_assoc (H * H)]
  --> ⊢ H * H * (gaussian a (k + z.re • u + 2⁻¹ • (q + z.re • v)) * gaussian a (k + z.re • u + -2⁻¹ • (q + z.re • v))) = H * H * (gaussian (a / 2) (q + z.re • v) * gaussian (2 * a) (k + z.re • u))
  generalize k + z.re • u = k, q + z.re • v = q
  --> side : ∀ (s : ℝ), |s| = 2⁻¹ → Strip Y (fun z => H * gaussian a (k✝ + s • q✝ + z.re • (u + s • v))) fun t => W.symbol (k✝ + s • q✝ + t • (u + s • v)) - 1
  --> e : ∀ (s t : ℝ), k✝ + s • q✝ + t • (u + s • v) = k✝ + t • u + s • (q✝ + t • v)
  --> ⊢ H * H * (gaussian a (k + 2⁻¹ • q) * gaussian a (k + -2⁻¹ • q)) = H * H * (gaussian (a / 2) q * gaussian (2 * a) k)
  simp only [gaussian, ← exp_add, norm_add_sq_real, inner_smul_right, norm_smul, mul_pow,
    norm_eq_abs, sq_abs]
  --> ⊢ H * H * rexp (-a * (‖k‖ ^ 2 + 2 * (2⁻¹ * inner ℝ k q) + 2⁻¹ ^ 2 * ‖q‖ ^ 2) + -a * (‖k‖ ^ 2 + 2 * (-2⁻¹ * inner ℝ k q) + (-2⁻¹) ^ 2 * ‖q‖ ^ 2)) = H * H * rexp (-(a / 2) * ‖q‖ ^ 2 + -(2 * a) * ‖k‖ ^ 2)
  ring_nf

theorem tube_pair :
    Tube κ (H ^ 2 * gaussian (a / 2) q * gaussian (2 * a) ·) (pairSymbol (W.symbol · - 1) q) :=
  ⟨Continuous.measurable (by unfold pairSymbol; /-> ⊢ Continuous fun k => (fun x => W.symbol x - 1) (k + 2⁻¹ • q) * (starRingEnd ℂ) ((fun x => W.symbol x - 1) (k + -(2⁻¹ • q))) -/ fun_prop),
    fun k ω => by simpa using h.strip_pair q k ω 0 h.κ_pos (by simp)⟩

/-- The tips of a long dipole are exponentially small. -/
theorem norm_kernel_le : ‖W.kernel x‖ ≤ kernelSize a H * exp (-(κ * ‖x‖)) :=
  norm_kernelOf_le_of_tube h.tube h.rate_pos x

/-- The cloud of a long dipole is exponentially small, and has a Gaussian spectrum. -/
theorem norm_cloud_le :
    ‖W.cloud x q‖ ≤ kernelSize (2 * a) (H ^ 2) * gaussian (a / 2) q * exp (-(κ * ‖x‖)) :=
  (norm_kernelOf_le_of_tube (h.tube_pair q) (mul_pos two_pos h.rate_pos) x).trans_eq
    (by unfold kernelSize; /-> ⊢ H ^ 2 * gaussian (a / 2) q * gaussianMass (2 * a) / (2 * π) ^ 3 * rexp (-(κ * ‖x‖)) = H ^ 2 * gaussianMass (2 * a) / (2 * π) ^ 3 * gaussian (a / 2) q * rexp (-(κ * ‖x‖)) -/ ring)

/-- At complex wave vectors, the decay of the kernel just cancels the growth of the plane waves of
the tips. -/
theorem tube_tips : Tube (2 * κ) (fun _ => 2 * kernelSize a H) (W.tips x) := by
  have hκ := mul_pos two_pos h.κ_pos
  --> hκ : 0 < 2 * κ
  unfold tips
  --> ⊢ Tube (2 * κ) (fun x => 2 * kernelSize a H) fun q => (starRingEnd ℂ) (W.kernel x) * fourierWave q (2⁻¹ • x) + W.kernel x * fourierWave q (-(2⁻¹ • x))
  simp only [fourierWave_comm _ (_ • x), fourierWave_comm _ (-_)]
  --> ⊢ Tube (2 * κ) (fun x => 2 * kernelSize a H) fun q => (starRingEnd ℂ) (W.kernel x) * fourierWave (2⁻¹ • x) q + W.kernel x * fourierWave (-(2⁻¹ • x)) q
  refine (((Tube.const hκ ((Complex.norm_conj _).trans_le (h.norm_kernel_le x))).mul
    (tube_fourierWave hκ _)).add
    ((Tube.const hκ (h.norm_kernel_le x)).mul (tube_fourierWave hκ _))).mono fun _ => le_of_eq ?_
  --> ⊢ kernelSize a H * rexp (-(κ * ‖x‖)) * rexp (2 * κ * ‖2⁻¹ • x‖) + kernelSize a H * rexp (-(κ * ‖x‖)) * rexp (2 * κ * ‖-(2⁻¹ • x)‖) = 2 * kernelSize a H
  rw [norm_neg, ← two_mul, mul_assoc, ← exp_add, norm_smul, norm_inv, norm_two,
    show -(κ * ‖x‖) + _ = 0 by ring, exp_zero, mul_one]

/-- The cloud keeps its Gaussian spectrum at complex wave vectors. -/
theorem tube_cloud :
    Tube (2 * κ) (kernelSize (2 * a) (H ^ 2) * gaussian (a / 2) ·) (W.cloud x) := by
  have hκ := mul_pos two_pos h.κ_pos
  --> hκ : 0 < 2 * κ
  have ha := mul_pos two_pos h.rate_pos
  --> ha : 0 < 2 * a
  refine ⟨Continuous.measurable (by fun_prop), fun q ω => ?_⟩
  --> q : Space;  ω : Dir
  --> ⊢ Strip (2 * κ) (fun z => kernelSize (2 * a) (H ^ 2) * gaussian (a / 2) (q + z.re • ↑ω)) fun t => W.cloud x (q + t • ↑ω)
  have line (k) := (h.strip_pair q k 0 ω hκ (by simp; linarith)).const_mul (norm_fourierWave x k).le
  --> line : ∀ (k : Space), Strip (2 * κ) (fun z => 1 * (H ^ 2 * gaussian (a / 2) (q + z.re • ↑ω) * gaussian (2 * a) (k + z.re • 0))) fun x_1 => fourierWave x k * pairSymbol (fun x => W.symbol x - 1) (q + x_1 • ↑ω) (k + x_1 • 0)
  simp only [smul_zero, add_zero, one_mul] at line
  --> line : ∀ (k : Space), Strip (2 * κ) (fun z => … * gaussian (2 * a) k) fun x_1 => fourierWave x k * pairSymbol (fun x => W.symbol x - 1) (q + x_1 • ↑ω) k
  exact ((Strip.integral
    (b := fun z => H ^ 2 * gaussian (a / 2) (q + z.re • ω) * gaussianMass (2 * a)) hκ
    line (fun _ => Continuous.measurable (by unfold pairSymbol; fun_prop)) fun z _ =>
      ⟨_, (integrable_gaussian ha).const_mul _, .of_forall fun _ => le_rfl, by
        --> z : ℂ;  x✝ : |z.im| < 2 * κ
        --> ⊢ ∫ (x : Space), H ^ 2 * gaussian (a / 2) (q + z.re • ↑ω) * gaussian (2 * a) x ∂volume ≤ H ^ 2 * gaussian (a / 2) (q + z.re • ↑ω) * gaussianMass (2 * a)
        rw [integral_const_mul, integral_gaussian_eq_mass ha]⟩).const_mul norm_fourierFactor).mono
    fun _ _ => le_of_eq (by unfold kernelSize; /-> x✝¹ : ℂ;  x✝ : |x✝¹.im| < 2 * κ  ⊢ ((2 * π) ^ 3)⁻¹ * (H ^ 2 * gaussian (a / 2) (q + x✝¹.re • ↑ω) * gaussianMass (2 * a)) = H ^ 2 * gaussianMass (2 * a) / (2 * π) ^ 3 * gaussian (a / 2) (q + x✝¹.re • ↑ω) -/ ring)

/-- The transform of the charge is bounded in twice the tube. -/
theorem isCharge : IsCharge (2 * κ) (chargeSize a H) W.charge :=
  ⟨W.continuous_charge,
    fun x => funext (W.charge_eq x) ▸ (h.tube_tips x).add ((h.tube_cloud x).mono fun q =>
      mul_le_of_le_one_right h.size_nonneg.2 (gaussian_le_one (half_pos h.rate_pos).le q)),
    W.charge_map⟩

end Envelope

end Move

end Jellium.Sharp

end Jellium.Upper.Sharp.Charge.Envelope

section Jellium.Upper.Dipoles.RealY

/-!
# Real spherical harmonics

They are the real and imaginary parts of the complex ones, and inherit their orthonormality, the
formula of Funk and Hecke, Rayleigh's formula, and the addition theorem.

In `realY l m t`, the degree is `l`, the order is `0 ≤ m ≤ l`, and `t` chooses the cosine (0) or the
sine (1) of `m φ`. For `m = 0` the sine gives the zero function. We prefer real harmonics, since
they are also orthonormal for the bilinear pairing.
-/

open MeasureTheory Finset Real Jellium.Kick Jellium.Math Numerics
open Complex (I)
open scoped Shortcuts ComplexConjugate RealInnerProductSpace

namespace Jellium.Dipoles

variable {l l' m m' t t' : ℕ} {c : ℝ} {x y : Space}

/-- The checker advances Gegenbauer's recurrence by many degrees at a time. -/
theorem up_stride_eq (n k m : ℕ) (c : ℝ) :
    up_stride n k m c (gegenbauer m k c 1) (gegenbauer m (k + 1) c 1) =
      gegenbauer m (n + k) c 1 := by
  -- The recurrence is linear in its two starting values.
  have linear (n k : ℕ) (a b p q p' q' : ℝ) :
      a * up_gegenbauer n k m c p q + b * up_gegenbauer n k m c p' q' =
        up_gegenbauer n k m c (a * p + b * p') (a * q + b * q') := by
    induction n generalizing k p q p' q' with unfold up_gegenbauer
    | zero => simp
    --> ih : ∀ (k : ℕ) (p q p' q' : ℝ), a * up_gegenbauer n k m c p q + b * up_gegenbauer n k m c p' q' = up_gegenbauer n k m c (a * p + b * p') (a * q + b * q')
    --> ⊢ (long)
    | succ n ih => simp only [n.succ_ne_zero, ite_false, Nat.add_sub_cancel, ih]; congr 1; /-> ⊢ a * ((↑(2 * k + 2 * m + 3) * c * q - ↑(k + 1) * p) / ↑(k + 2 * m + 2)) + b * ((↑(2 * k + 2 * m + 3) * c * q' - ↑(k + 1) * p') / ↑(k + 2 * m + 2)) = (↑(2 * k + 2 * m + 3) * c * (a * q + b * q') - ↑(k + 1) * (a * p + b * p')) / ↑(k + 2 * m + 2) -/ ring
  induction n using Nat.strong_induction_on generalizing k with | _ n ih
  --> ih : ∀ m_1 < n, ∀ (k : ℕ), up_stride m_1 k m c (gegenbauer m k c 1) (gegenbauer m (k + 1) c 1) = gegenbauer m (m_1 + k) c 1
  have split (a b p q p' q' : ℝ) :
      a * (p' - c * p) + b * (q' - c * q) = a * p' + b * q' - c * (a * p + b * q) := by ring
  rw [up_stride, up_stride_from]
  simp only [split, linear, mul_one, mul_zero, add_zero, mul_comm (gegenbauer m k c 1) c,
    add_sub_cancel, up_gegenbauer_eq]
  --> ⊢ (if n < 16 then gegenbauer m (min n 16 + k) c 1 else up_stride_from (n - 16) (k + 16) m c (gegenbauer m (min n 16 + k) c 1) (gegenbauer m (17 + k) c 1 - c * gegenbauer m (min n 16 + k) c 1)) = gegenbauer m (n + k) c 1
  split_ifs with h
  --> h : n < 16  ⊢ gegenbauer m (min n 16 + k) c 1 = gegenbauer m (n + k) c 1
  · rw [min_eq_left h.le]
  --> h : ¬n < 16  ⊢ … = gegenbauer m (n + k) c 1
  · rw [min_eq_right (not_lt.1 h), add_comm 16, add_comm 17, ← up_stride, ih (n - 16) (by omega),
      show n - 16 + (k + 16) = n + k by omega]

theorem up_stride_start (n m : ℕ) (c : ℝ) : up_stride n 0 m c 1 c = gegenbauer m n c 1 := by
  simpa [gegenbauer] using up_stride_eq n 0 m c

@[fun_prop] theorem continuous_azimuth : Continuous (azimuth m t) := by
  unfold azimuth
  --> ⊢ Continuous fun φ => (if m = 0 then 1 else √2) * if t = 0 then cos (↑m * φ) else sin (↑m * φ)
  split_ifs <;> fun_prop

@[fun_prop] theorem continuous_realY : Continuous (realY l m t) := by
  have := @continuous_solidY l m
  --> this : Continuous (solidY l ↑m)
  unfold realY
  --> ⊢ Continuous fun x => (if m = 0 then 1 else √2) * if t = 0 then (solidY l (↑m) x).re else (solidY l (↑m) x).im
  split_ifs <;> fun_prop

theorem azimuth_eq (ht : t < 2) (φ : ℝ) :
    azimuth m t φ = (if m = 0 then 1 else √2) * cos (m * φ - t * (π / 2)) := by
  interval_cases t <;> simp [azimuth, cos_sub_pi_div_two]

theorem realY_zero_one (l : ℕ) (x : Space) : realY l 0 1 x = 0 := by
  simp [realY, solidY, -Complex.ofReal_mul]

/-- The real harmonics in spherical coordinates. -/
theorem realY_direction (hc : c ∈ Set.Icc (-1) 1) (φ : ℝ) :
    realY l m t (direction c φ) = assocLegendre l m c / √(2 * π) * azimuth m t φ := by
  rw [realY, solidY_direction hc, show ((m : ℤ) * I * φ : ℂ) = (m * φ : ℝ) * I by push_cast; /-> ⊢ ↑m * I * ↑φ = ↑m * ↑φ * I -/ ring,
    Complex.re_ofReal_mul, Complex.im_ofReal_mul, Complex.exp_ofReal_mul_I_re,
    Complex.exp_ofReal_mul_I_im, ← mul_ite, mul_left_comm]
  --> ⊢ assocLegendre l (↑m).natAbs c / √(2 * π) * ((if m = 0 then 1 else √2) * if t = 0 then cos (↑m * φ) else sin (↑m * φ)) = …
  rfl

theorem realY_smul (h : m ≤ l) (r : ℝ) (x : Space) :
    realY l m t (r • x) = r ^ l * realY l m t x := by
  rw [realY, solidY_smul (by exact h), ← Complex.ofReal_pow, Complex.re_ofReal_mul,
    Complex.im_ofReal_mul, ← mul_ite, mul_left_comm, realY]

theorem solidY_neg_order (l m : ℕ) (x : Space) : solidY l (-m) x = conj (solidY l m x) := by
  by_cases h : m = 0 <;> simp [solidY, h]

/-- A multiplier of the complex harmonics is one of the real ones. -/
theorem integral_mul_realY_of_solidY {f : Space → ℂ} {k : ℂ} (hf : Continuous f) (h : m ≤ l)
    (H : ∀ m : ℤ, m.natAbs ≤ l → ∫ ω, f ω * solidY l m ω ∂sphereMeasure = k * solidY l m x) :
    ∫ ω, f ω * realY l m t ω ∂sphereMeasure = k * realY l m t x := by
  obtain ⟨a, b, e⟩ : ∃ a b : ℂ, ∀ x, realY l m t x = solidY l m x * a + solidY l (-m) x * b := by
    simp only [realY, solidY_neg_order]
    --> ⊢ ∃ a b, ∀ (x : Space), ↑((if m = 0 then 1 else √2) * if t = 0 then (solidY l (↑m) x).re else (solidY l (↑m) x).im) = solidY l (↑m) x * a + (starRingEnd ℂ) (solidY l (↑m) x) * b
    generalize (if m = 0 then 1 else √2) = n
    --> n : ℝ  ⊢ ∃ a b, ∀ (x : Space), ↑(n * …) = …
    split_ifs
    --> h✝ : t = 0  ⊢ ∃ a b, ∀ (x : Space), ↑(n * (solidY l (↑m) x).re) = …
    · exact ⟨n / 2, n / 2, fun x => by push_cast [Complex.re_eq_add_conj]; /-> H : ∀ (m : ℤ), m.natAbs ≤ l → ∫ (ω : Space), f ω * solidY l m ω ∂sphereMeasure = k * solidY l m x✝  ⊢ ↑n * ((solidY l (↑m) x + (starRingEnd ℂ) (solidY l (↑m) x)) / 2) = solidY l (↑m) x * (↑n / 2) + (starRingEnd ℂ) (solidY l (↑m) x) * (↑n / 2) -/ ring⟩
    --> h✝ : ¬t = 0  ⊢ ∃ a b, ∀ (x : Space), ↑(n * (solidY l (↑m) x).im) = …
    · exact ⟨n / (2 * I), -n / (2 * I), fun x => by push_cast [Complex.im_eq_sub_conj]; /-> H : ∀ (m : ℤ), m.natAbs ≤ l → ∫ (ω : Space), f ω * solidY l m ω ∂sphereMeasure = k * solidY l m x✝  ⊢ ↑n * ((solidY l (↑m) x - (starRingEnd ℂ) (solidY l (↑m) x)) / (2 * I)) = solidY l (↑m) x * (↑n / (2 * I)) + (starRingEnd ℂ) (solidY l (↑m) x) * (-↑n / (2 * I)) -/ ring⟩
  have i (m a) := (integrable_sphere (hf.fun_mul (@continuous_solidY l m))).mul_const a
  --> i : ∀ (m : ℤ) (a : ℂ), Integrable (fun x => f x * solidY l m x * a) sphereMeasure
  simp only [e, mul_add, ← mul_assoc]
  --> ⊢ ∫ (ω : Space), f ω * solidY l (↑m) ω * a + f ω * solidY l (-↑m) ω * b ∂sphereMeasure = k * solidY l (↑m) x * a + k * solidY l (-↑m) x * b
  rw [integral_add (i ..) (i ..), integral_mul_const, integral_mul_const, H m h, H (-m) (by simpa)]

/-- Rayleigh's formula. -/
theorem integral_cis_mul_realY (h : m ≤ l) (x : Space) :
    ∫ ω, cis ⟪x, ω⟫ * realY l m t ω ∂sphereMeasure =
      4 * π * I ^ l * besselRed l ‖x‖ * realY l m t x :=
  integral_mul_realY_of_solidY (by unfold cis; fun_prop) h fun _ h => integral_exp_mul_solidY h x

/-- The Legendre polynomial reproduces the harmonics of its degree. -/
theorem integral_legendre_mul_realY (h : m ≤ l) (hx : ‖x‖ = 1) :
    ∫ ω, (2 * l + 1) / (4 * π) * legendre l ⟪x, ω⟫ * realY l m t ω ∂sphereMeasure =
      realY l m t x := by
  have hP : Continuous fun c => (legendre l c : ℂ) := by fun_prop
  have := integral_mul_realY_of_solidY (t := t) (by fun_prop) h fun _ => integral_mul_solidY hP hx
  --> this : ∫ (ω : Space), ↑(legendre l ⟪x, ω⟫) * ↑(realY l m t ω) ∂sphereMeasure = (2 * ↑π * ∫ (t : ℝ) in -1..1, ↑(legendre l t) * ↑(legendre l t)) * ↑(realY l m t x)
  simp only [← Complex.ofReal_mul, intervalIntegral.integral_ofReal, integral_legendre_mul,
    ite_true, integral_complex_ofReal, ← Complex.ofReal_ofNat, Complex.ofReal_inj] at this
  --> this : ∫ (x_1 : Space), legendre l ⟪x, x_1⟫ * realY l m t x_1 ∂sphereMeasure = 2 * π * (2 / (2 * ↑l + 1)) * realY l m t x
  simp only [mul_assoc, integral_const_mul, this]
  --> ⊢ (2 * ↑l + 1) / (4 * π) * (2 * (π * (2 / (2 * ↑l + 1) * realY l m t x))) = realY l m t x
  field

/-- The addition theorem. -/
theorem sum_realY_mul (l : ℕ) (hx : ‖x‖ = 1) (hy : ‖y‖ = 1) :
    ∑ m ∈ range (l + 1), ∑ t ∈ range 2, realY l m t x * realY l m t y =
      (2 * l + 1) / (4 * π) * legendre l ⟪x, y⟫ := by
  rw [← Complex.ofReal_re (_ * _), ← sum_conj_solidY_mul l hx hy, Complex.re_sum,
    sum_Icc_of_even_eq_range fun m => by
      --> m : ℤ
      --> ⊢ ((starRingEnd ℂ) (solidY l (-m) x) * solidY l (-m) y).re = ((starRingEnd ℂ) (solidY l m x) * solidY l m y).re
      obtain ⟨m, rfl | rfl⟩ := m.eq_nat_or_neg <;> simp [solidY_neg_order]]
  --> ⊢ … = 2 • ∑ m ∈ range (l + 1), ((starRingEnd ℂ) (solidY l (↑m) x) * solidY l (↑m) y).re - ((starRingEnd ℂ) (solidY l 0 x) * solidY l 0 y).re
  simp only [sum_range_succ' _ l]
  --> ⊢ ∑ k ∈ range l, ∑ t ∈ range 2, realY l (k + 1) t x * realY l (k + 1) t y + ∑ t ∈ range 2, realY l 0 t x * realY l 0 t y = 2 • (∑ k ∈ range l, ((starRingEnd ℂ) (solidY l (↑(k + 1)) x) * solidY l (↑(k + 1)) y).re + ((starRingEnd ℂ) (solidY l (↑0) x) * solidY l (↑0) y).re) - …
  simp [sum_range_succ, realY, mul_mul_mul_comm √2 _ √2, ← mul_add, ← mul_sum]
  ring

theorem integral_cos_int_mul_add (n : ℤ) (α : ℝ) :
    ∫ φ in -π..π, cos (n * φ + α) = if n = 0 then 2 * π * cos α else 0 := by
  split_ifs with h
  · simp [h, two_mul]
  · simp [intervalIntegral.integral_comp_mul_add cos (Int.cast_ne_zero.2 h), sin_add]

/-- The overlap of two azimuthal functions, one of which is turned by `φ`. -/
theorem integral_azimuth_mul (ht : t < 2) (ht' : t' < 2) (h : m = 0 → t = 0) (φ : ℝ) :
    ∫ α in -π..π, azimuth m t α * azimuth m' t' (α - φ) =
      if m = m' then 2 * π * cos (m * φ - (t - t') * (π / 2)) else 0 := by
  -- Write the product of two cosines as a sum, of which only a constant term survives.
  have e (α : ℝ) : cos (m * α - t * (π / 2)) * cos (m' * (α - φ) - t' * (π / 2)) =
      (cos ((m - m' : ℤ) * α + (m' * φ - (t - t') * (π / 2))) +
        cos ((m + m' : ℕ) * α + -(m' * φ + (t + t') * (π / 2)))) / 2 := by
    rw [eq_div_iff two_ne_zero, ← mul_rotate, two_mul_cos_mul_cos]
    --> ⊢ cos (↑m * α - ↑t * (π / 2) - (↑m' * (α - φ) - ↑t' * (π / 2))) + cos (↑m * α - ↑t * (π / 2) + (↑m' * (α - φ) - ↑t' * (π / 2))) = … + …
    congr 2 <;> push_cast <;> ring
  simp only [azimuth_eq, ht, ht', mul_mul_mul_comm _ (cos _), e,
    ← Int.cast_natCast (R := ℝ) (_ + _)]
  --> ⊢ ∫ (α : ℝ) in -π..π, ((if m = 0 then 1 else √2) * if m' = 0 then 1 else √2) * ((cos (↑(↑m - ↑m') * α + (↑m' * φ - (↑t - ↑t') * (π / 2))) + cos (↑↑(m + m') * α + -(↑m' * φ + (↑t + ↑t') * (π / 2)))) / 2) = …
  rw [intervalIntegral.integral_const_mul, intervalIntegral.integral_div,
    intervalIntegral.integral_add, integral_cos_int_mul_add, integral_cos_int_mul_add]
  --> ⊢ … * (((if ↑m - ↑m' = 0 then 2 * π * cos (↑m' * φ - (↑t - ↑t') * (π / 2)) else 0) + if ↑(m + m') = 0 then 2 * π * cos (-(↑m' * φ + (↑t + ↑t') * (π / 2))) else 0) / 2) = …
  · by_cases e : m = m'
    --> e : m = m'
    · by_cases z : m = 0 <;> simp [← e, z, h, mul_div_cancel₀]
    --> e : ¬m = m'
    · simp [e, sub_eq_zero, show (m + m' : ℤ) ≠ 0 by omega]
  --> ⊢ IntervalIntegrable (fun x => cos (↑(↑m - ↑m') * x + (↑m' * φ - (↑t - ↑t') * (π / 2)))) volume (-π) π
  all_goals exact Continuous.intervalIntegrable (by fun_prop) ..

/-- The real harmonics are orthonormal. -/
theorem integral_realY_mul (hl : m ≤ l) (hl' : m' ≤ l') (ht : t < 2) (ht' : t' < 2) :
    ∫ ω, realY l m t ω * realY l' m' t' ω ∂sphereMeasure =
      if l = l' ∧ m = m' ∧ t = t' ∧ (m = 0 → t = 0) then 1 else 0 := by
  by_cases h : m = 0 → t = 0
  swap
  --> h : ¬(m = 0 → t = 0)
  · obtain ⟨rfl, rfl⟩ : m = 0 ∧ t = 1 := by omega
    --> ⊢ ∫ (ω : Space), realY l 0 1 ω * realY l' m' t' ω ∂sphereMeasure = if l = l' ∧ 0 = m' ∧ 1 = t' ∧ (0 = 0 → 1 = 0) then 1 else 0
    simp [realY_zero_one]
  --> h : m = 0 → t = 0
  have := integral_azimuth_mul (m' := m') ht ht' h 0
  --> this : ∫ (α : ℝ) in -π..π, azimuth m t α * azimuth m' t' (α - 0) = if m = m' then 2 * π * cos (↑m * 0 - (↑t - ↑t') * (π / 2)) else 0
  simp only [sub_zero] at this
  --> this : ∫ (α : ℝ) in -π..π, azimuth m t α * azimuth m' t' α = …
  rw [integral_sphere (by fun_prop),
    intervalIntegral.integral_congr fun c hc => by
      --> c : ℝ;  hc : c ∈ Set.uIcc (-1) 1
      --> ⊢ ∫ (φ : ℝ) in -π..π, realY l m t (direction c φ) * realY l' m' t' (direction c φ) = ?m.157 c
      simp only [realY_direction (c := c) (by simpa using hc), mul_mul_mul_comm _ (azimuth ..)]
      --> ⊢ ∫ (φ : ℝ) in -π..π, assocLegendre l m c / √(2 * π) * (assocLegendre l' m' c / √(2 * π)) * (azimuth m t φ * azimuth m' t' φ) = ?m.157 c
      rw [intervalIntegral.integral_const_mul, this, div_mul_div_comm, mul_self_sqrt two_pi_pos.le],
    intervalIntegral.integral_mul_const, intervalIntegral.integral_div]
  --> ⊢ ((∫ (x : ℝ) in -1..1, assocLegendre l m x * assocLegendre l' m' x) / (2 * π) * if m = m' then 2 * π * cos (↑m * 0 - (↑t - ↑t') * (π / 2)) else 0) = …
  simp only [eq_true h]
  --> ⊢ … = if l = l' ∧ m = m' ∧ t = t' ∧ True then 1 else 0
  obtain rfl | e := eq_or_ne m m'
  --> hl' : m ≤ l';  this : ∫ (α : ℝ) in -π..π, azimuth m t α * azimuth m t' α = if m = m then … else 0
  --> ⊢ ((∫ (x : ℝ) in -1..1, assocLegendre l m x * assocLegendre l' m x) / (2 * π) * if m = m then … else 0) = if l = l' ∧ m = m ∧ t = t' ∧ True then 1 else 0
  · rw [integral_assocLegendre_mul hl hl']
    --> ⊢ ((if l = l' then 1 else 0) / (2 * π) * …) = …
    interval_cases t <;> interval_cases t' <;> simp
  --> e : m ≠ m'
  · simp [e]

end Jellium.Dipoles

end Jellium.Upper.Dipoles.RealY

section Jellium.Upper.Sharp.PlaneWave

/-!
# The partial waves of a plane wave

By Rayleigh's formula they are Bessel functions. They fall very fast once their degree exceeds the
argument, because the wave is bounded on an ellipse. That is also where their recurrence becomes
unstable, so the checker neglects the smallest.

The formula is `exp (i x c) = ∑ iˡ √(2l + 1) jₗ(x) zonal l c`, and the main statement is
`nearSeries_sharp_wave`.
-/

open MeasureTheory Real Finset Numerics Jellium.Math Jellium.Dipoles
open Complex (I)
open scoped Shortcuts RealInnerProductSpace Nat

namespace Jellium.Sharp

theorem sharp_mid_eq : sharp_mid = midNode := rfl

theorem sharp_geometric_eq : sharp_geometric = geomTail := rfl

theorem sharp_arsinh_eq : sharp_arsinh = arsinh := rfl

/-- The checker follows any solution of its recurrence, whatever basis it has just restarted in. -/
theorem sharp_climb_eq {m : ℕ} {t a c p q r s : ℝ} (Q : ℕ → ℝ) (n k : ℕ)
    (next : ∀ k, Q (k + 2) = (2 * (k + m) + 3) * t * Q (k + 1) - (k + 1) * (k + 2 * m + 1) * Q k)
    (h₀ : a * p + c * q = Q k) (h₁ : a * r + c * s = Q (k + 1)) :
    sharp_climb n k m t a c p q r s = Q (k + n) := by
  induction n generalizing k a c p q r s with
  --> ⊢ sharp_climb 0 k m t a c p q r s = Q (k + 0)
  | zero => simpa [sharp_climb]
  | succ n ih =>
    --> ih : ∀ {a c p q r s : ℝ} (k : ℕ), a * p + c * q = Q k → a * r + c * s = Q (k + 1) → sharp_climb n k m t a c p q r s = Q (k + n)
    --> ⊢ sharp_climb (n + 1) k m t a c p q r s = Q (k + (n + 1))
    rw [sharp_climb, ← add_assoc k, add_right_comm k n]
    push_cast [n.succ_ne_zero]
    split_ifs <;> apply ih <;> simp only [next, ← h₀, ← h₁] <;> ring

theorem sharp_gegenbauer_eq (m n : ℕ) (t : ℝ) : sharp_gegenbauer m n t = gegenbauer m n t 1 := by
  rw [sharp_gegenbauer, sharp_climb_eq fun k => (2 * m + k)! / (2 * m)! * gegenbauer m k t 1]
  --> ⊢ ↑(2 * m)! * (↑(2 * m + (0 + n))! / ↑(2 * m)! * gegenbauer m (0 + n) t 1) / ↑(2 * m + n)! = gegenbauer m n t 1
  all_goals
    intros; push_cast [gegenbauer, ← add_assoc, Nat.factorial_succ, zero_add, add_zero]; field

theorem sharp_zonal_eq : sharp_zonal = zonal := by
  ext; rw [sharp_zonal, sharp_gegenbauer_eq]; /-> x✝¹ : ℕ;  x✝ : ℝ  ⊢ √(2 * ↑x✝¹ + 1) * gegenbauer 0 x✝¹ x✝ 1 = zonal x✝¹ x✝ -/ rfl

theorem sharp_quarter_eq (l : ℕ) (x y : ℝ) : sharp_quarter l x y = (I ^ l * ⟨x, y⟩).re := by
  have := Nat.mod_lt l four_pos
  --> this : l % 4 < 4
  rw [sharp_quarter, Complex.I_pow_eq_pow_mod]
  --> ⊢ (if l % 4 = 0 then x else if l % 4 = 1 then -y else if l % 4 = 2 then -x else y) = (I ^ (l % 4) * { re := x, im := y }).re
  interval_cases l % 4 <;> simp [pow_succ]

/-- Partial wave `l` of `exp (i x c)`, without its factor `i ^ l`. -/
noncomputable def rayleigh (l : ℕ) (x : ℝ) : ℝ := √(2 * l + 1) * bessel l x

variable {x : ℝ}

theorem integral_exp_mul_zonal (x : ℝ) (l : ℕ) :
    ∫ c, Complex.exp (x * (c * I)) * zonal l c ∂heightMeasure = I ^ l * rayleigh l x := by
  simp only [integral_height, zonal, rayleigh, Complex.ofReal_mul, mul_comm (Complex.exp _),
    mul_assoc, intervalIntegral.integral_const_mul]
  --> ⊢ (↑√(2 * ↑l + 1) * ∫ (x_1 : ℝ) in -1..1, ↑(legendre l x_1) * Complex.exp (↑x * (↑x_1 * I))) / 2 = I ^ l * (↑√(2 * ↑l + 1) * ↑(bessel l x))
  rw [← segmentFourier, segmentFourier_legendre, ofReal_bessel]
  --> ⊢ ↑√(2 * ↑l + 1) * (2 * I ^ l * cbessel l ↑x) / 2 = I ^ l * (↑√(2 * ↑l + 1) * cbessel l ↑x)
  ring

/-- The theorem of Funk and Hecke. -/
theorem mean_wave_mul_zonal (n : Dir) (d p : ℝ) (l : ℕ) :
    ∫ m, fourierWave (d • n) (p • m) * zonal l ⟪Dir.up.1, m⟫ ∂𝕊 =
      (-I) ^ l * bessel l (d * p) * zonal l ⟪Dir.up.1, n⟫ := by
  obtain ⟨z, h₀, axial⟩ : ∃ z : ℂ, z ≠ 0 ∧ ∀ n : Dir, solidY l 0 n = z * legendre l ⟪Dir.up.1, n⟫ :=
    ⟨((√(gegenbauerNorm 0 l) * √(2 * π))⁻¹ : ℝ),
      Complex.ofReal_ne_zero.2 (by unfold gegenbauerNorm; positivity), fun n => by
        --> ⊢ solidY l 0 ↑n = ↑(√(gegenbauerNorm 0 l) * √(2 * π))⁻¹ * ↑(legendre l ⟪↑Dir.up, ↑n⟫)
        simp [solidY, legendre, Dir.up, EuclideanSpace.inner_single_left, div_eq_inv_mul]⟩
  have h := integral_dir fun m => Complex.exp (⟪-(d * p) • n.1, m⟫ * I) * solidY l 0 m
  --> h : ∫ (n_1 : Dir), Complex.exp (↑⟪-(d * p) • ↑n, ↑n_1⟫ * I) * solidY l 0 ↑n_1 ∂𝕊 = (4 * π)⁻¹ • ∫ (x : Space), Complex.exp (↑⟪-(d * p) • ↑n, x⟫ * I) * solidY l 0 x ∂sphereMeasure
  rw [integral_exp_mul_solidY (by simp), solidY_smul (by simp), n.norm_smul, abs_neg,
    abs_by_cases (besselRed l · = besselRed l (d * p)) rfl
      (by simp only [besselRed, Complex.ofReal_neg, cbesselRed_neg])] at h
  --> h : … = (4 * π)⁻¹ • (4 * ↑π * I ^ l * ↑(besselRed l (d * p)) * (↑(-(d * p)) ^ l * solidY l 0 ↑n))
  simp only [axial] at h
  --> h : ∫ (n_1 : Dir), … * (z * ↑(legendre l ⟪↑Dir.up, ↑n_1⟫)) ∂𝕊 = (4 * π)⁻¹ • (… * (↑(-(d * p)) ^ l * (z * ↑(legendre l ⟪↑Dir.up, ↑n⟫))))
  refine mul_left_cancel₀ h₀ (.trans ?_ ((congrArg ((√(2 * l + 1) : ℂ) * ·) h).trans ?_))
  --> ⊢ z * … = ↑√(2 * ↑l + 1) * ∫ (n_1 : Dir), Complex.exp (↑⟪-(d * p) • ↑n, ↑n_1⟫ * I) * (z * ↑(legendre l ⟪↑Dir.up, ↑n_1⟫)) ∂𝕊
  · simp only [← integral_const_mul]
    --> ⊢ ∫ (a : Dir), z * (fourierWave (d • ↑n) (p • ↑a) * ↑(zonal l ⟪↑Dir.up, ↑a⟫)) ∂𝕊 = ∫ (a : Dir), ↑√(2 * ↑l + 1) * (Complex.exp (↑⟪-(d * p) • ↑n, ↑a⟫ * I) * (z * ↑(legendre l ⟪↑Dir.up, ↑a⟫))) ∂𝕊
    exact integral_congr_ae (.of_forall fun m => by
      --> m : Dir  ⊢ (fun a => …) m = (fun a => …) m
      push_cast [fourierWave, zonal, real_inner_smul_left, inner_smul_right]; /-> ⊢ z * (Complex.exp (-(↑p * (↑d * ↑⟪↑n, ↑m⟫)) * I) * (↑√(2 * ↑l + 1) * ↑(legendre l ⟪↑Dir.up, ↑m⟫))) = ↑√(2 * ↑l + 1) * (Complex.exp (-(↑d * ↑p) * ↑⟪↑n, ↑m⟫ * I) * (z * ↑(legendre l ⟪↑Dir.up, ↑m⟫))) -/ ring_nf)
  --> ⊢ ↑√(2 * ↑l + 1) * (4 * π)⁻¹ • (4 * ↑π * I ^ l * ↑(besselRed l (d * p)) * (↑(-(d * p)) ^ l * (z * ↑(legendre l ⟪↑Dir.up, ↑n⟫)))) = z * ((-I) ^ l * ↑(bessel l (d * p)) * ↑(zonal l ⟪↑Dir.up, ↑n⟫))
  · push_cast [zonal, bessel, Complex.real_smul]; rw [neg_pow, neg_pow I]; /-> ⊢ ↑√(2 * ↑l + 1) * ((4 * ↑π)⁻¹ * (… * ((-1) ^ l * (↑d * ↑p) ^ l * (z * ↑(legendre l ⟪↑Dir.up, ↑n⟫))))) = z * ((-1) ^ l * I ^ l * ((↑d * ↑p) ^ l * ↑(besselRed l (d * p))) * (↑√(2 * ↑l + 1) * ↑(legendre l ⟪↑Dir.up, ↑n⟫))) -/ field_simp

theorem im_cos_sin (z : ℂ) :
    z.cos.im = -(sin z.re * sinh z.im) ∧ z.sin.im = cos z.re * sinh z.im := by
  rw [z.cos_eq, z.sin_eq]
  --> ⊢ (Complex.cos ↑z.re * Complex.cosh ↑z.im - Complex.sin ↑z.re * Complex.sinh ↑z.im * I).im = -(sin z.re * sinh z.im) ∧ (Complex.sin ↑z.re * Complex.cosh ↑z.im + Complex.cos ↑z.re * Complex.sinh ↑z.im * I).im = cos z.re * sinh z.im
  simp [← Complex.ofReal_sin, ← Complex.ofReal_cos, ← Complex.ofReal_sinh, ← Complex.ofReal_cosh]

/-- The size of a plane wave at a complex angle. -/
theorem strip_wave {η : ℝ} (hη : 0 < η) (hx : 0 ≤ x) :
    Strip η (fun _ => exp (x * sinh η)) fun θ => .exp (x * (cos θ * I)) :=
  .of_entire (g := fun z => .exp (x * (z.cos * I))) hη (by fun_prop) (by simp) fun z hz => by
    --> ⊢ ‖Complex.exp (↑x * (Complex.cos z * I))‖ ≤ rexp (x * sinh η)
    rw [Complex.norm_exp, Complex.re_ofReal_mul, Complex.mul_I_re, (im_cos_sin z).1, neg_neg]
    --> ⊢ rexp (x * (sin z.re * sinh z.im)) ≤ rexp (x * sinh η)
    gcongr
    --> ⊢ sin z.re * sinh z.im ≤ sinh η
    grw [le_abs_self (_ * _), abs_mul, abs_sin_le_one, one_mul, abs_sinh]
    --> ⊢ sinh |z.im| ≤ sinh η
    exact sinh_le_sinh.2 hz.le

/-- Rayleigh's series, with a bound on its rest. -/
theorem nearSeries_rayleigh (hx : 0 ≤ x) (L : ℕ) :
    NearSeries (fun c => .exp (x * (c * I))) L (fun l => I ^ l * rayleigh l x)
      (sharp_wave_tail L x) ∧
    ∀ l ≥ L, |rayleigh l x| ≤ sharp_wave_tail L x := by
  -- The checker's bound is Bernstein's, for a strip of complex angles of some half width `η`.
  obtain ⟨η, hη, e⟩ : ∃ η > 0, sharp_wave_tail L x = 2 * exp (x * sinh η) * geomTail η L := by
    have h : (1 : ℝ) < max 1.01 ((L + √(L ^ 2 - x ^ 2)) / x) := lt_max_of_lt_left (by norm_num)
    refine ⟨_, log_pos h, ?_⟩
    --> ⊢ sharp_wave_tail L x = 2 * rexp (x * sinh (log (max 1.01 ((↑L + √(↑L ^ 2 - x ^ 2)) / x)))) * geomTail (log (max 1.01 ((↑L + √(↑L ^ 2 - x ^ 2)) / x))) L
    simp only [sharp_wave_tail, sinh_eq, geomTail, exp_neg, exp_log (one_pos.trans h), one_div]
  obtain ⟨a, ha⟩ : ∃ a, ∀ θ, ‖Complex.exp (x * (cos θ * I)) - zonalSum L a (cos θ)‖ ≤
      2 * exp (x * sinh η) * geomTail η L := by
    obtain rfl | hL := L.eq_zero_or_pos
    --> e : sharp_wave_tail 0 x = 2 * rexp (x * sinh η) * geomTail η 0
    --> ⊢ ∃ a, ∀ (θ : ℝ), ‖Complex.exp (↑x * (↑(cos θ) * I)) - zonalSum 0 a (cos θ)‖ ≤ 2 * rexp (x * sinh η) * geomTail η 0
    · have : 1 ≤ geomTail η 0 := (one_le_div (by simpa)).2 (by simp [exp_nonneg])
      refine ⟨0, fun θ => ?_⟩
      --> θ : ℝ
      --> ⊢ ‖Complex.exp (↑x * (↑(cos θ) * I)) - zonalSum 0 0 (cos θ)‖ ≤ 2 * rexp (x * sinh η) * geomTail η 0
      grw [zonalSum, sum_range_zero, sub_zero, (strip_wave hη hx).norm_le, ← this]
      --> ⊢ rexp (x * sinh η) ≤ 2 * rexp (x * sinh η) * 1
      linarith [exp_pos (x * sinh η)]
    --> hL : L > 0
    · exact (strip_wave hη hx).exists_zonalSum (by simp [-Complex.ofReal_cos]) (by simp) hL
  -- In the mean square, the true partial waves are at least as good as that polynomial.
  simpa [e] using (NearSeries.of_le (f := fun c => .exp (x * (c * I))) (by fun_prop)
    fun c hc => cos_arccos hc.1 hc.2 ▸ ha _).project (by fun_prop) (integral_exp_mul_zonal x)

/-- The checker's recurrence is that of the Bessel functions, whatever their common factor. -/
theorem sharp_rise_eq (hx : x ≠ 0) (k n spare : ℕ) {a b s : ℝ} (ha : s * a = bessel n x)
    (hb : s * b = bessel (n + 1) x) : s * sharp_rise k n spare (1 / x) a b = bessel (n + k) x := by
  induction k generalizing n a b s with
  --> ⊢ s * sharp_rise 0 n spare (1 / x) a b = bessel (n + 0) x
  | zero => rwa [sharp_rise, ite_eq_left rfl]
  | succ k ih =>
    --> ih : ∀ (n : ℕ) {a b s : ℝ}, s * a = bessel n x → s * b = bessel (n + 1) x → s * sharp_rise k n spare (1 / x) a b = bessel (n + k) x
    --> ⊢ s * sharp_rise (k + 1) n spare (1 / x) a b = bessel (n + (k + 1)) x
    have next : s * ((2 * n + 3 : ℕ) * (1 / x) * b - a) = bessel (n + 2) x := by
      have := bessel_recurrence n x
      --> this : x * (bessel n x + bessel (n + 2) x) = (2 * ↑n + 3) * bessel (n + 1) x
      push_cast; /-> ⊢ s * ((2 * ↑n + 3) * (1 / x) * b - a) = bessel (n + 2) x -/ grind
    rw [sharp_rise, ite_eq_right k.succ_ne_zero, Nat.add_sub_cancel, ← add_assoc, add_right_comm]
    --> ⊢ (s * if spare ≤ n * n ∧ 8 < k + 1 ∧ 1e-9 < |b| then b * sharp_rise k (n + 1) spare (1 / x) 1 (↑(2 * n + 3) * (1 / x) - a / b) else sharp_rise k (n + 1) spare (1 / x) b (↑(2 * n + 3) * (1 / x) * b - a)) = bessel (n + 1 + k) x
    split_ifs with h
    --> h : spare ≤ n * n ∧ 8 < k + 1 ∧ 1e-9 < |b|
    --> ⊢ s * (b * sharp_rise k (n + 1) spare (1 / x) 1 (↑(2 * n + 3) * (1 / x) - a / b)) = bessel (n + 1 + k) x
    · have : b ≠ 0 := abs_pos.1 (h.2.2.trans' (by norm_num))
      exact (mul_assoc ..).symm.trans (ih _ (by rw [mul_one, hb]) (next ▸ by field))
    --> h : ¬(spare ≤ n * n ∧ 8 < k + 1 ∧ 1e-9 < |b|)
    --> ⊢ s * sharp_rise k (n + 1) spare (1 / x) b (↑(2 * n + 3) * (1 / x) * b - a) = bessel (n + 1 + k) x
    · exact ih _ hb next

/-- The checker's partial wave is exact, unless it is so small that it was dropped. -/
theorem abs_sharp_wave_sub_le (hx : 0 < x) (l : ℕ) : |sharp_wave l x - rayleigh l x| ≤ 1e-16 := by
  have h (spare) := sharp_rise_eq hx.ne' l 0 spare (one_mul _) (one_mul _)
  --> h : ∀ (spare : ℕ), 1 * sharp_rise l 0 spare (1 / x) (bessel 0 x) (bessel (0 + 1) x) = bessel (0 + l) x
  simp only [one_mul, zero_add] at h
  --> h : ∀ (spare : ℕ), sharp_rise l 0 spare (1 / x) (bessel 0 x) (bessel 1 x) = bessel l x
  simp only [sharp_wave, ← mul_bessel_zero, mul_div_cancel_left₀ _ hx.ne', ← mul_bessel_one, h]
  --> ⊢ |(if ↑l < 1.0000001 * x then √(2 * ↑l + 1) * bessel l x else if sharp_wave_tail l x < 1e-16 then 0 else √(2 * ↑l + 1) * bessel l x) - rayleigh l x| ≤ 1e-16
  have tail := (nearSeries_rayleigh hx.le l).2 l le_rfl
  --> tail : |rayleigh l x| ≤ sharp_wave_tail l x
  grind [rayleigh]

/-- Rayleigh's series, as the checker computes it. -/
theorem nearSeries_sharp_wave (hx : 0 < x) (L : ℕ) :
    NearSeries (fun c => .exp (x * (c * I))) L (fun l => I ^ l * sharp_wave l x)
      (sharp_wave_tail L x + L * 1e-16) := by
  simpa using (nearSeries_rayleigh hx.le L).1.round (b := fun l => I ^ l * sharp_wave l x)
    (e := fun _ => 1e-16) fun l _ => by
      --> l : ℕ;  x✝ : l < L  ⊢ ‖I ^ l * ↑(sharp_wave l x) - I ^ l * ↑(rayleigh l x)‖ ≤ 1e-16
      simpa [← mul_sub, ← Complex.ofReal_sub] using abs_sharp_wave_sub_le hx l

end Jellium.Sharp

end Jellium.Upper.Sharp.PlaneWave

section Jellium.Upper.Sharp.Charge.Spheres

/-!
# The partial waves of the charge of a dipole

The tips give plane waves. For their size, and for the cloud, we integrate over the momentum with
evenly spaced spheres. On each of these, the symbol of the cloud is analytic in the angle.

By the theorem of Funk and Hecke, partial wave `l` of a symbol on the sphere of radius `p`
contributes `(-i)ˡ jₗ(d p)` times itself to that of the kernel at the distance `d`. The main
statements are `nearSeries_tips` and `nearSeries_cloud`. They hold for any move.
-/

open MeasureTheory Real Finset Numerics Jellium.Math Jellium.Kick Jellium.Dipoles
open Complex (I)
open scoped Shortcuts ComplexConjugate RealInnerProductSpace

noncomputable section

namespace Jellium.Sharp

/-- The weight of sphere `m` of the midpoint rule with the spacing `c`, for the measure
`d³p / (2π)³`. -/
def sphereWeight (c : ℝ) (m : ℕ) : ℝ := 4 * π * c * midNode c m ^ 2 / (2 * π) ^ 3

/-- The error that the spacing `c` causes in the kernel of `gaussian a`, within the distance `d`. -/
def sphereAlias (κ a c d : ℝ) : ℝ :=
  exp (κ * d) * (4 * gaussianMass a + 8 * π * κ ^ 3) * geomTail (2 * π * κ / c) 1 / (2 * π) ^ 3

/-- The error of stopping at the radius `p`. -/
def sphereTail (a c p : ℝ) : ℝ :=
  4 * π * c * p ^ 2 * exp (-a * p ^ 2) * geomTail ((2 * a * p - 2 / p) * c) 0 / (2 * π) ^ 3

variable {κ κ' a a' H H' c d k ε : ℝ} {N L : ℕ}

/-- A Fourier integral, by the midpoint rule in the radius. A low envelope bounds its aliasing, and
a steep one its tail. -/
theorem norm_kernelOf_sub_spheres {f : Space → ℂ} (h : Tube κ (H * gaussian a ·) f) (ha : 0 < a)
    (h' : ∀ p, ‖f p‖ ≤ H' * gaussian a' p) (hc : 0 < c) (hN : 1 < a' * (c * N) ^ 2) {x : Space}
    (hx : ‖x‖ ≤ d) :
    ‖kernelOf f x - ∑ m ∈ range N,
        sphereWeight c m * ∫ n, fourierWave x (midNode c m • n) * f (midNode c m • n) ∂𝕊‖ ≤
      H * sphereAlias κ a c d + H' * sphereTail a' c (c * N) := by
  have ha' := pos_of_mul_pos_left (one_pos.trans hN) (sq_nonneg _)
  --> ha' : 0 < a'
  have hH := nonneg_of_mul_nonneg_left ((norm_nonneg _).trans (h.norm_le 0)) (gaussian_pos _ _)
  --> hH : 0 ≤ H
  have hH' := nonneg_of_mul_nonneg_left ((norm_nonneg _).trans (h' 0)) (gaussian_pos _ _)
  --> hH' : 0 ≤ H'
  have n₀ : 0 < N := Nat.pos_of_ne_zero fun h => by norm_num [h] at hN
  have key := (((tube_fourierWave h.pos x).mono fun _ =>
    exp_le_exp.2 (mul_le_mul_of_nonneg_left hx h.pos.le)).mul h).norm_integral_sub_sphereRule
    (σ := 2 * a' * (c * N)) (C := H' * exp (-a' * (c * N) ^ 2))
    ⟨((integrable_gaussian ha).const_mul _).const_mul _, le_rfl⟩ (by fun_prop)
    (fun r => mul_le_mul_of_nonneg_left
      (mul_le_of_le_one_right hH (gaussian_le_one ha.le r)) (exp_pos _).le)
    hc n₀ ((div_lt_iff₀ (by positivity)).2 (by linear_combination 2 * hN)) fun r _ => by
      --> r : Space;  x✝ : c * ↑N ≤ ‖r‖
      --> ⊢ ‖fourierWave x r * f r‖ ≤ H' * rexp (-a' * (c * ↑N) ^ 2) * rexp (-(2 * a' * (c * ↑N) * (‖r‖ - c * ↑N)))
      rw [norm_mul, norm_fourierWave, one_mul, mul_assoc, ← exp_add]
      --> ⊢ ‖f r‖ ≤ H' * rexp (-a' * (c * ↑N) ^ 2 + -(2 * a' * (c * ↑N) * (‖r‖ - c * ↑N)))
      exact (h' r).trans (mul_le_mul_of_nonneg_left
        (exp_le_exp.2 (by linear_combination a' * sq_nonneg (‖r‖ - c * N))) hH')
  --> key : ‖(∫ (x_1 : Space), fourierWave x x_1 * f x_1) - sphereRule c N fun x_1 => fourierWave x x_1 * f x_1‖ ≤ ((4 * ∫ (x : Space), rexp (κ * d) * (H * gaussian a x)) + 8 * π * κ ^ 3 * (rexp (κ * d) * H)) * geomTail (2 * π * κ / c) 1 + 4 * π * c * (c * ↑N) ^ 2 * (H' * rexp (-a' * (c * ↑N) ^ 2)) * geomTail ((2 * a' * (c * ↑N) - 2 / (c * ↑N)) * c) 0
  refine (congrArg norm ?_).trans_le ((norm_mul_le_of_le norm_fourierFactor key).trans_eq ?_)
  --> ⊢ … = ↑((2 * π) ^ 3)⁻¹ * ((∫ (x_1 : Space), fourierWave x x_1 * f x_1) - sphereRule c N fun x_1 => fourierWave x x_1 * f x_1)
  · simp only [kernelOf, hat, sphereRule, sphereWeight, mul_sub, mul_sum, div_eq_inv_mul,
      Complex.ofReal_mul, mul_assoc]
  --> ⊢ ((2 * π) ^ 3)⁻¹ * (((4 * ∫ (x : Space), rexp (κ * d) * (H * gaussian a x)) + 8 * π * κ ^ 3 * (rexp (κ * d) * H)) * geomTail (2 * π * κ / c) 1 + 4 * π * c * (c * ↑N) ^ 2 * (H' * rexp (-a' * (c * ↑N) ^ 2)) * geomTail ((2 * a' * (c * ↑N) - 2 / (c * ↑N)) * c) 0) = …
  · simp only [integral_const_mul, integral_gaussian_eq_mass ha, sphereAlias, sphereTail]; /-> ⊢ ((2 * π) ^ 3)⁻¹ * ((4 * (rexp (κ * d) * (H * gaussianMass a)) + 8 * π * κ ^ 3 * (rexp (κ * d) * H)) * geomTail (2 * π * κ / c) 1 + …) = H * (rexp (κ * d) * (4 * gaussianMass a + 8 * π * κ ^ 3) * geomTail (2 * π * κ / c) 1 / (2 * π) ^ 3) + H' * (4 * π * c * (c * ↑N) ^ 2 * rexp (-a' * (c * ↑N) ^ 2) * geomTail ((2 * a' * (c * ↑N) - 2 / (c * ↑N)) * c) 0 / (2 * π) ^ 3) -/ ring

/-- We may continue a series with zeros. -/
theorem _root_.Jellium.Math.NearSeries.pad {f : ℝ → ℂ} {b : ℕ → ℂ} (h : NearSeries f L b ε)
    (le : L ≤ N) : NearSeries f N (fun l => if l < L then b l else 0) ε :=
  NormLe.mono
    ((h.of_eq (b := fun l => if l < L then b l else 0) (fun _ _ => rfl) (by grind) le_rfl).resize
      (by grind) N)
    (by rw [sum_ite_of_true (by grind)]; /-> ⊢ ε + √(∑ x ∈ range L, 0) ≤ ε -/ simp)

/-- The partial waves of a kernel, from those of its symbol on each sphere. -/
theorem nearSeries_kernelOf {f : Space → ℂ} {g : ℕ → ℝ → ℂ} {b : ℕ → ℕ → ℂ} {e : ℕ → ℝ} (hc : 0 < c)
    (hf : Integrable f)
    (spheres : ∀ n : Dir, ‖kernelOf f (d • n) - ∑ m ∈ range N,
      sphereWeight c m * ∫ ω, fourierWave (d • n) (midNode c m • ω) * f (midNode c m • ω) ∂𝕊‖ ≤ ε)
    (h : ∀ m < N, NearSeries (g m) L (b m) (e m))
    (axial : ∀ m (ω : Dir), f (midNode c m • ω) = g m ⟪Dir.up.1, ω⟫)
    (hg : ∀ m, Continuous (g m) := by fun_prop) :
    NearSeries (fun x => (kernelOf f (d • direction x 0)).re) L
      (fun l => (∑ m ∈ range N,
        bessel l (d * midNode c m) * (sphereWeight c m * ((-I) ^ l * b m l).re) : ℝ))
      (ε + ∑ m ∈ range N, sphereWeight c m * e m) := by
  have cont : Continuous (kernelOf f) := (continuous_hat hf).const_mul _
  refine (NearSeries.of_le (a := fun l =>
      ∑ m ∈ range N, bessel l (d * midNode c m) * (sphereWeight c m * ((-I) ^ l * b m l)))
    (by fun_prop) fun x hx => ?_).re.of_eq
    (fun _ _ => rfl) (fun l _ => by simp only [Complex.re_sum, Complex.re_ofReal_mul]) le_rfl
  --> x : ℝ;  hx : x ∈ Set.Icc (-1) 1
  --> ⊢ ‖kernelOf f (d • direction x 0) - zonalSum L (fun l => ∑ m ∈ range N, ↑(bessel l (d * midNode c m)) * (↑(sphereWeight c m) * ((-I) ^ l * b m l))) x‖ ≤ ε + …
  let n : Dir := ⟨direction x 0, by simp [norm_direction hx]⟩
  -- The kernel errs by the rule for the length of the momentum, and then by that for its direction.
  refine (norm_sub_le_norm_sub_add_norm_sub _ _ _).trans (add_le_add (spheres n) ?_)
  --> ⊢ ‖∑ m ∈ range N, ↑(sphereWeight c m) * ∫ (ω : Dir), fourierWave (d • ↑n) (midNode c m • ↑ω) * f (midNode c m • ↑ω) ∂𝕊 - …‖ ≤ …
  simp only [zonalSum, sum_mul]
  --> ⊢ ‖… - ∑ x_1 ∈ range L, ∑ i ∈ range N, ↑(bessel x_1 (d * midNode c i)) * (↑(sphereWeight c i) * ((-I) ^ x_1 * b i x_1)) * ↑(zonal x_1 x)‖ ≤ …
  rw [sum_comm, ← sum_sub_distrib]
  --> ⊢ ‖∑ x_1 ∈ range N, (↑(sphereWeight c x_1) * ∫ (ω : Dir), fourierWave (d • ↑n) (midNode c x_1 • ↑ω) * f (midNode c x_1 • ↑ω) ∂𝕊 - ∑ x_2 ∈ range L, ↑(bessel x_2 (d * midNode c x_1)) * (↑(sphereWeight c x_1) * ((-I) ^ x_2 * b x_1 x_2)) * ↑(zonal x_2 x))‖ ≤ …
  refine norm_sum_le_of_le _ fun m hm =>
    (congrArg norm ?_).trans_le ((norm_mul_le_of_le
      (Complex.norm_of_nonneg (r := sphereWeight c m) (by unfold sphereWeight; positivity)).le
      ((NormLe.comp (h m (mem_range.1 hm)) Dir.up.measurePreserving_inner).norm_mean_le
        (.of_forall fun ω : Dir => (norm_fourierWave (d • n) (midNode c m • ω)).le))).trans_eq
      (by ring))
  --> m : ℕ;  hm : m ∈ range N
  --> ⊢ ↑(sphereWeight c m) * ∫ (ω : Dir), fourierWave (d • ↑n) (midNode c m • ↑ω) * f (midNode c m • ↑ω) ∂𝕊 - ∑ x_1 ∈ range L, ↑(bessel x_1 (d * midNode c m)) * (↑(sphereWeight c m) * ((-I) ^ x_1 * b m x_1)) * ↑(zonal x_1 x) = ↑(sphereWeight c m) * ∫ (x : Dir), (g m ⟪↑Dir.up, ↑x⟫ - zonalSum L (b m) ⟪↑Dir.up, ↑x⟫) * fourierWave (d • ↑n) (midNode c m • ↑x) ∂𝕊
  simp only [axial, mul_comm _ (fourierWave _ _), mul_sub, zonalSum, mul_sum (range L),
    mul_left_comm (fourierWave _ _)]
  --> ⊢ ↑(sphereWeight c m) * ∫ (ω : Dir), … * g m ⟪↑Dir.up, ↑ω⟫ ∂𝕊 - … = ↑(sphereWeight c m) * ∫ (x : Dir), … * g m ⟪↑Dir.up, ↑x⟫ - ∑ x_1 ∈ range L, b m x_1 * (fourierWave (d • ↑n) (midNode c m • ↑x) * ↑(zonal x_1 ⟪↑Dir.up, ↑x⟫)) ∂𝕊
  rw [integral_sub integrable_dir integrable_dir, integral_finsetSum _ fun _ _ => integrable_dir,
    mul_sub, mul_sum]
  --> ⊢ … = ↑(sphereWeight c m) * ∫ (a : Dir), fourierWave (d • ↑n) (midNode c m • ↑a) * g m ⟪↑Dir.up, ↑a⟫ ∂𝕊 - ∑ i ∈ range L, ↑(sphereWeight c m) * ∫ (a : Dir), b m i * (fourierWave (d • ↑n) (midNode c m • ↑a) * ↑(zonal i ⟪↑Dir.up, ↑a⟫)) ∂𝕊
  exact congrArg _ (sum_congr rfl fun l _ => by
    --> l : ℕ;  x✝ : l ∈ range L
    --> ⊢ ↑(bessel l (d * midNode c m)) * (↑(sphereWeight c m) * ((-I) ^ l * b m l)) * ↑(zonal l x) = ↑(sphereWeight c m) * ∫ (a : Dir), b m l * (… * ↑(zonal l ⟪↑Dir.up, ↑a⟫)) ∂𝕊
    rw [integral_const_mul, mean_wave_mul_zonal, inner_up_direction]; /-> ⊢ … = ↑(sphereWeight c m) * (b m l * ((-I) ^ l * ↑(bessel l (d * midNode c m)) * ↑(zonal l x))) -/ ring)

namespace Move

variable (W : Move)

/-- The transform of the tips at the wave number `k`, by the cosine of its angle with the axis. -/
def tipsAt (d k : ℝ) : ℝ → ℂ := Charge.profile (fun n => W.tips (d • n)) k

/-- The transform of the cloud at the wave number `k`, by the cosine of its angle with the axis. -/
def cloudAt (d k : ℝ) : ℝ → ℂ := Charge.profile (fun n => W.cloud (d • n)) k

/-- The symbol of the cloud, by the wave number, the momentum and the cosine between them. -/
def pairAt (k p x : ℝ) : ℂ :=
  W.symbolSubOne (p ^ 2 + k ^ 2 / 4 + p * k * x : ℝ) *
    conj (W.symbolSubOne (p ^ 2 + k ^ 2 / 4 - p * k * x : ℝ))

@[fun_prop]
theorem continuous_tipsAt (d k : ℝ) : Continuous (W.tipsAt d k) := by
  unfold tipsAt Charge.profile; /-> ⊢ Continuous fun c => (fun n => W.tips (d • n)) (direction c 0) (k • ↑Dir.up) -/ fun_prop

@[fun_prop]
theorem continuous_cloudAt (d k : ℝ) : Continuous (W.cloudAt d k) := by
  unfold cloudAt Charge.profile; /-> ⊢ Continuous fun c => (fun n => W.cloud (d • n)) (direction c 0) (k • ↑Dir.up) -/ fun_prop

@[fun_prop]
theorem continuous_pairAt (k p : ℝ) : Continuous (W.pairAt k p) := by unfold pairAt; /-> ⊢ Continuous fun x => W.symbolSubOne ↑(p ^ 2 + k ^ 2 / 4 + p * k * x) * (starRingEnd ℂ) (W.symbolSubOne ↑(p ^ 2 + k ^ 2 / 4 - p * k * x)) -/ fun_prop

theorem symbol_sub_one (p : Space) : W.symbol p - 1 = W.symbolSubOne (‖p‖ ^ 2 : ℝ) := rfl

theorem norm_pairAt_le (k p x : ℝ) : ‖W.pairAt k p x‖ ≤ 4 := by
  have h (t : ℝ) : ‖W.symbolSubOne t‖ ≤ 1 + 1 :=
    norm_sub_le_of_le (by rw [← ofReal_re_θ, Complex.norm_exp_ofReal_mul_I]) norm_one.le
  exact (norm_mul_le_of_le (h _) ((Complex.norm_conj _).trans_le (h _))).trans (by norm_num)

theorem pairAt_neg (k p x : ℝ) : W.pairAt k p (-x) = conj (W.pairAt k p x) := by
  rw [pairAt, pairAt, map_mul, Complex.conj_conj, mul_comm, mul_neg, sub_neg_eq_add, sub_eq_add_neg]

theorem pairSymbol_eq_pairAt (ω m : Dir) (k p : ℝ) :
    pairSymbol (W.symbol · - 1) (k • ω) (p • m) = W.pairAt k p ⟪ω.1, m⟫ := by
  simp only [pairSymbol, symbol_sub_one, pairAt, norm_add_sq_real, norm_neg, norm_smul, mul_pow,
    Dir.norm, norm_eq_abs, sq_abs, inner_neg_right, inner_smul_right, real_inner_comm ω.1]
  --> ⊢ W.symbolSubOne ↑(p ^ 2 * 1 ^ 2 + 2 * (2⁻¹ * (k * (p * ⟪↑ω, ↑m⟫))) + 2⁻¹ ^ 2 * (k ^ 2 * 1 ^ 2)) * (starRingEnd ℂ) (W.symbolSubOne ↑(p ^ 2 * 1 ^ 2 + 2 * -(2⁻¹ * (k * (p * ⟪↑ω, ↑m⟫))) + 2⁻¹ ^ 2 * (k ^ 2 * 1 ^ 2))) = W.symbolSubOne ↑(p ^ 2 + k ^ 2 / 4 + p * k * ⟪↑ω, ↑m⟫) * (starRingEnd ℂ) (W.symbolSubOne ↑(p ^ 2 + k ^ 2 / 4 - p * k * ⟪↑ω, ↑m⟫))
  ring_nf

theorem tipsAt_eq {x : ℝ} (hx : x ∈ Set.Icc (-1) 1) :
    W.tipsAt d k x = (2 * W.kernel (d • Dir.up) * .exp ((d * k / 2 : ℝ) * (x * I))).re := by
  rw [tipsAt, Charge.profile, tips, W.kernel_smul d ⟨direction x 0, by simp [norm_direction hx]⟩]
  --> ⊢ (starRingEnd ℂ) (W.kernel (d • ↑Dir.up)) * fourierWave (k • ↑Dir.up) (2⁻¹ • d • direction x 0) + W.kernel (d • ↑Dir.up) * fourierWave (k • ↑Dir.up) (-(2⁻¹ • d • direction x 0)) = …
  simp only [Complex.re_eq_add_conj, map_mul, ← Complex.exp_conj, Complex.conj_ofReal, map_ofNat,
    Complex.conj_I, fourierWave, inner_neg_right, real_inner_smul_left, inner_smul_right,
    inner_up_direction]
  --> ⊢ … * Complex.exp (↑(-(2⁻¹ * (d * (k * x)))) * I) + W.kernel (d • ↑Dir.up) * Complex.exp (↑(- -(2⁻¹ * (d * (k * x)))) * I) = (2 * W.kernel (d • ↑Dir.up) * … + 2 * (starRingEnd ℂ) (W.kernel (d • ↑Dir.up)) * Complex.exp (↑(d * k / 2) * (↑x * -I))) / 2
  push_cast; /-> ⊢ … * Complex.exp (-(2⁻¹ * (↑d * (↑k * ↑x))) * I) + W.kernel (d • ↑Dir.up) * Complex.exp (- -(2⁻¹ * (↑d * (↑k * ↑x))) * I) = (2 * W.kernel (d • ↑Dir.up) * Complex.exp (↑d * ↑k / 2 * (↑x * I)) + … * Complex.exp (↑d * ↑k / 2 * (↑x * -I))) / 2 -/ ring_nf

/-- The partial waves of the tips, given their size. -/
theorem nearSeries_tips {w : ℂ} (hw : ‖W.kernel (d • Dir.up) - w‖ ≤ ε) (h : 0 < d * k / 2) (L : ℕ) :
    NearSeries (W.tipsAt d k) L (fun l => (2 * (I ^ l * w).re * sharp_wave l (d * k / 2) : ℝ))
      (2 * ‖w‖ * (sharp_wave_tail L (d * k / 2) + L * 1e-16) + 2 * ε) := by
  refine (((nearSeries_sharp_wave h L).const_mul (z := 2 * w) (by simp)).perturb
    (.of_bound (Continuous.aestronglyMeasurable ?_) (.of_forall fun x => ?_))).re.of_eq
    (fun x hx => (W.tipsAt_eq hx).symm) (fun l _ => congrArg _ (by simp; ring)) le_rfl
  --> ⊢ Continuous fun c => 2 * W.kernel (d • ↑Dir.up) * Complex.exp (↑(d * k / 2) * (↑c * I)) - 2 * w * Complex.exp (↑(d * k / 2) * (↑c * I))
  · fun_prop
  --> x : ℝ
  --> ⊢ ‖2 * W.kernel (d • ↑Dir.up) * Complex.exp (↑(d * k / 2) * (↑x * I)) - 2 * w * Complex.exp (↑(d * k / 2) * (↑x * I))‖ ≤ 2 * ε
  · simpa [← sub_mul, ← mul_sub, Complex.norm_exp]

/-- The partial waves of the cloud, from those of its symbol on each sphere. -/
theorem nearSeries_cloud {b : ℕ → ℕ → ℂ} {e : ℕ → ℝ} (hc : 0 < c)
    (spheres : ∀ n : Dir, ‖W.cloud (d • n) (k • Dir.up) -
      ∑ m ∈ range N, sphereWeight c m *
        ∫ ω, fourierWave (d • n) (midNode c m • ω) *
          pairSymbol (W.symbol · - 1) (k • Dir.up) (midNode c m • ω) ∂𝕊‖ ≤ ε)
    (h : ∀ m < N, NearSeries (W.pairAt k (midNode c m)) L (b m) (e m)) :
    NearSeries (W.cloudAt d k) L (fun l => (∑ m ∈ range N,
        bessel l (d * midNode c m) * (sphereWeight c m * ((-I) ^ l * b m l).re) : ℝ))
      (ε + ∑ m ∈ range N, sphereWeight c m * e m) :=
  have hW := W.isSymbol.schwartz
  (nearSeries_kernelOf hc ((hW.comp_add _).mul (hW.comp_add _).conjugate).integrable spheres h
    fun _ _ => W.pairSymbol_eq_pairAt ..).of_eq
    (fun _ _ => Complex.conj_eq_iff_re.1 (W.conj_cloud _ _)) (fun _ _ => rfl) le_rfl

variable {W} (h : W.Envelope κ a H)
include h

/-- The size of a tip, from `N` spheres. -/
theorem Envelope.norm_kernel_sub_le (h' : W.Envelope κ' a' H') (hc : 0 < c)
    (hN : 1 < a' * (c * N) ^ 2) (hd : 0 ≤ d) :
    ‖W.kernel (d • Dir.up) - ∑ m ∈ range N, (sphereWeight c m * bessel 0 (d * midNode c m) : ℝ) *
        W.symbolSubOne (midNode c m ^ 2 : ℝ)‖ ≤
      H * sphereAlias κ a c d + H' * sphereTail a' c (c * N) := by
  have mean (p : ℝ) : ∫ m, fourierWave (d • Dir.up) (p • m) ∂𝕊 = bessel 0 (d * p) := by
    simpa [zonal, legendre, gegenbauer] using mean_wave_mul_zonal .up d p 0
  simpa only [W.symbol_sub_one (_ • _), Dir.norm_smul, sq_abs, integral_mul_const, mean, kernel,
      ← mul_assoc, ← Complex.ofReal_mul] using
    norm_kernelOf_sub_spheres h.tube h.rate_pos
      h'.tube.norm_le hc hN ((Dir.up.norm_smul d).trans (abs_of_nonneg hd)).le

/-- The symbol of the cloud is analytic in the angle, so its partial waves fall exponentially. -/
theorem Envelope.strip_pairAt (hk : 0 < k) (p : ℝ) :
    Strip (arsinh (2 * κ / k)) (fun _ => H ^ 2 * exp (-(a / 2) * k ^ 2) * exp (-(2 * a) * p ^ 2))
      fun θ => W.pairAt k p (cos θ) := by
  have hH := h.height_nonneg
  --> hH : 0 ≤ H
  have side (p : ℝ) : Strip (arsinh (2 * κ / k))
      (fun z => H * exp (-a * (p ^ 2 + k ^ 2 / 4 + p * k * z.cos.re)))
      fun θ => W.symbolSubOne (p ^ 2 + k ^ 2 / 4 + p * k * cos θ : ℝ) := by
    refine .of_entire (g := fun z => W.symbolSubOne ((p ^ 2 + k ^ 2 / 4 : ℝ) + (p * k : ℝ) * z.cos))
      (arsinh_pos_iff.2 (div_pos (mul_pos two_pos h.κ_pos) hk)) (by fun_prop) (by simp)
      fun z hz => ?_
    -- We turn half of the wave vector by the complex angle `z`.
    --> z : ℂ;  hz : |z.im| < arsinh (2 * κ / k)
    --> ⊢ ‖W.symbolSubOne (↑(p ^ 2 + k ^ 2 / 4) + ↑(p * k) * Complex.cos z)‖ ≤ …
    let u : Fin 3 → ℂ := ![p + (k / 2 : ℝ) * z.cos, (k / 2 : ℝ) * z.sin, 0]
    have square := IsSquareOf.vector (.toLp 2 fun i => (u i).re) (.toLp 2 fun i => (u i).im)
    --> square : IsSquareOf (∑ i, (↑((WithLp.toLp 2 fun i => (u i).re).ofLp i) + ↑((WithLp.toLp 2 fun i => (u i).im).ofLp i) * I) ^ 2) ‖WithLp.toLp 2 fun i => (u i).re‖ ‖WithLp.toLp 2 fun i => (u i).im‖
    have e : ∑ i, u i ^ 2 = (p ^ 2 + k ^ 2 / 4 : ℝ) + (p * k : ℝ) * z.cos := by
      simp [u, Fin.sum_univ_three]; /-> ⊢ (↑p + ↑k / 2 * Complex.cos z) ^ 2 + (↑k / 2 * Complex.sin z) ^ 2 = ↑p ^ 2 + ↑k ^ 2 / 4 + ↑p * ↑k * Complex.cos z -/ linear_combination k ^ 2 / 4 * z.sin_sq_add_cos_sq
    simp only [Complex.re_add_im, e] at square
    --> square : IsSquareOf (↑(p ^ 2 + k ^ 2 / 4) + ↑(p * k) * Complex.cos z) ‖WithLp.toLp 2 fun i => (u i).re‖ ‖WithLp.toLp 2 fun i => (u i).im‖
    have small := sinh_le_sinh.2 hz.le
    --> small : sinh |z.im| ≤ sinh (arsinh (2 * κ / k))
    rw [sinh_arsinh, ← abs_sinh, le_div_iff₀ hk] at small
    --> small : |sinh z.im| * k ≤ 2 * κ
    refine (h.le square (abs_le_of_sq_le_sq ?_ h.κ_pos.le)).trans
      (mul_le_mul_of_nonneg_left (exp_le_exp.2 ?_) hH)
    --> ⊢ ‖WithLp.toLp 2 fun i => (u i).im‖ ^ 2 ≤ κ ^ 2
    · have := pow_le_pow_left₀ (by positivity) small 2
      --> this : (|sinh z.im| * k) ^ 2 ≤ (2 * κ) ^ 2
      simp [EuclideanSpace.real_norm_sq_eq, u, Fin.sum_univ_three, im_cos_sin, mul_pow] at this ⊢
      --> this : sinh z.im ^ 2 * k ^ 2 ≤ 2 ^ 2 * κ ^ 2
      --> ⊢ (k / 2) ^ 2 * (sin z.re ^ 2 * sinh z.im ^ 2) + (k / 2) ^ 2 * (cos z.re ^ 2 * sinh z.im ^ 2) ≤ κ ^ 2
      linear_combination this / 4 + (k * sinh z.im / 2) ^ 2 * sin_sq_add_cos_sq z.re
    --> ⊢ -a * ‖WithLp.toLp 2 fun i => (u i).re‖ ^ 2 ≤ -a * (p ^ 2 + k ^ 2 / 4 + p * k * (Complex.cos z).re)
    · have := square.1.trans_le (sub_le_self _ (sq_nonneg _))
      --> this : (↑(p ^ 2 + k ^ 2 / 4) + ↑(p * k) * Complex.cos z).re ≤ ‖WithLp.toLp 2 fun i => (u i).re‖ ^ 2
      rw [Complex.add_re, Complex.ofReal_re, Complex.re_ofReal_mul] at this
      --> this : p ^ 2 + k ^ 2 / 4 + p * k * (Complex.cos z).re ≤ ‖WithLp.toLp 2 fun i => (u i).re‖ ^ 2
      exact mul_le_mul_of_nonpos_left this (neg_nonpos.2 h.rate_pos.le)
  refine (((side p).mul (side (-p)).conjugate).congr fun θ => ?_).mono fun z _ => le_of_eq ?_
  --> θ : ℝ
  --> ⊢ W.symbolSubOne ↑(p ^ 2 + k ^ 2 / 4 + p * k * cos θ) * (starRingEnd ℂ) (W.symbolSubOne ↑((-p) ^ 2 + k ^ 2 / 4 + -p * k * cos θ)) = W.pairAt k p (cos θ)
  · simp only [pairAt, neg_sq, neg_mul, sub_eq_add_neg]
  --> z : ℂ;  x✝ : |z.im| < arsinh (2 * κ / k)
  --> ⊢ H * rexp (-a * (p ^ 2 + k ^ 2 / 4 + p * k * (Complex.cos z).re)) * (H * rexp (-a * ((-p) ^ 2 + k ^ 2 / 4 + -p * k * (Complex.cos ((starRingEnd ℂ) z)).re))) = …
  · rw [Complex.cos_conj, Complex.conj_re, mul_mul_mul_comm, mul_assoc (H ^ 2), ← exp_add,
      ← exp_add]
    --> ⊢ H * H * rexp (-a * … + -a * ((-p) ^ 2 + k ^ 2 / 4 + -p * k * (Complex.cos z).re)) = H ^ 2 * rexp (-(a / 2) * k ^ 2 + -(2 * a) * p ^ 2)
    ring_nf

/-- The momentum and half of the wave vector play the same part, so we turn the shorter one. -/
theorem Envelope.strip_pairAt_min {p : ℝ} (hk : 0 < k) (hp : 0 < p) :
    Strip (arsinh (2 * κ / min k (2 * p)))
      (fun _ => H ^ 2 * exp (-(a / 2) * k ^ 2) * exp (-(2 * a) * p ^ 2))
      fun θ => W.pairAt k p (cos θ) := by
  rcases min_choice k (2 * p) with e | e <;> rw [e]
  --> e : min k (2 * p) = k  ⊢ Strip (arsinh (2 * κ / k)) … fun θ => W.pairAt k p (cos θ)
  · exact h.strip_pairAt hk p
  --> e : min k (2 * p) = 2 * p  ⊢ Strip (arsinh (2 * κ / (2 * p))) … fun θ => W.pairAt k p (cos θ)
  convert h.strip_pairAt (mul_pos two_pos hp) (k / 2) using 2
  --> x✝ : ℂ  ⊢ … = H ^ 2 * rexp (-(a / 2) * (2 * p) ^ 2) * rexp (-(2 * a) * (k / 2) ^ 2)
  · ring_nf
  --> ⊢ W.pairAt k p (cos x✝) = W.pairAt (2 * p) (k / 2) (cos x✝)
  · unfold pairAt; /-> ⊢ W.symbolSubOne ↑(p ^ 2 + k ^ 2 / 4 + p * k * cos x✝) * (starRingEnd ℂ) (W.symbolSubOne ↑(p ^ 2 + k ^ 2 / 4 - p * k * cos x✝)) = W.symbolSubOne ↑((k / 2) ^ 2 + (2 * p) ^ 2 / 4 + k / 2 * (2 * p) * cos x✝) * (starRingEnd ℂ) (W.symbolSubOne ↑((k / 2) ^ 2 + (2 * p) ^ 2 / 4 - k / 2 * (2 * p) * cos x✝)) -/ ring_nf

end Move

end Jellium.Sharp

end

end Jellium.Upper.Sharp.Charge.Spheres

section Jellium.Upper.Sharp.Charge.Move

/-!
# The move of the certificate, its envelopes and its kernel

The move is `W = exp (i θ)`, where `θ` is phase number 2 of the data. We prove the claims of
`Envelopes.py`: `W - 1` is below a Gaussian at complex momenta (`HasEnvelopes.envelope`), and a sum
over spheres gives its kernel in space (`HasEnvelopes.norm_kernel_sub_le`).
-/

open MeasureTheory Real Finset Numerics Jellium.Math Jellium.Kick Jellium.Dipoles
open Complex (I)
open scoped Shortcuts

namespace Jellium.Sharp

/-- The move of the certificate. -/
noncomputable def dataMove : Move :=
  ⟨phaseOfSq 0 2, differentiable_phaseOfSq 0 2, phaseOfSq_conj 0 2, isSchwartz_phaseOfSq 0 2⟩

/-- The assertions of `Envelopes.py`. -/
structure EnvelopeChecks : Prop where
  two : 1 < move_envelopes
  ranges : ∀ e < move_envelopes,
    0 < move_tube e ∧ 0 < move_steepness e ∧ (0 < move_power e ∧ move_power e ≤ 1) ∧
    ∀ k < phase_size 2, (0 < move_slope e k ∧ move_slope e k < 1) ∧
      move_steepness e ≤ move_slope e k / (2 * series_width (phase_first 2 + k) ^ 2)
  spacing_pos : 0 < move_spacing
  spheres : 1 < move_rate 1 * (move_spacing * move_spheres) ^ 2

/-- The assertions of `Envelopes.py`, and the bounds on the imaginary part of the phase, which
`Swing.lean` supplies. -/
structure HasEnvelopes : Prop extends EnvelopeChecks where
  swing : ∀ e < move_envelopes, ∀ {t x y},
    IsSquareOf t x y → |y| ≤ move_tube e → |(phaseOfSq 0 2 t).im| ≤ move_swing e

theorem dataMove_symbolSubOne (t : ℝ) :
    dataMove.symbolSubOne t = ⟨cos (phase_value 0 2 t) - 1, sin (phase_value 0 2 t)⟩ := by
  apply Complex.ext <;> simp [Move.symbolSubOne, dataMove, ← phase_value_eq]

namespace HasEnvelopes

variable (h : HasEnvelopes) {e : ℕ} {d k : ℝ}
include h

/-- The envelopes of the Laguerre series give those of the move. -/
theorem envelope (he : e < move_envelopes) :
    dataMove.Envelope (move_tube e) (move_rate e) (move_height e) := by
  obtain ⟨tube, steep, power, slopes⟩ := h.ranges e he
  --> tube : 0 < move_tube e;  steep : 0 < move_steepness e;  power : 0 < move_power e ∧ move_power e ≤ 1
  --> slopes : ∀ k < phase_size 2, (0 < move_slope e k ∧ move_slope e k < 1) ∧ move_steepness e ≤ move_slope e k / (2 * series_width (phase_first 2 + k) ^ 2)
  have size (k) (hk : k ∈ range (phase_size 2)) :=
    (dataSeries 0 (phase_first 2 + k)).height_nonneg (slopes k (mem_range.1 hk)).1
  --> size : ∀ k ∈ range (phase_size 2), 0 ≤ (dataSeries 0 (phase_first 2 + k)).height (move_slope e k)
  refine .of_phase tube steep
    (add_pos_of_nonneg_of_pos (sum_nonneg fun k hk => mul_nonneg (size k hk) (exp_pos _).le)
      one_pos) power
    fun {t x y} ht hy => ⟨h.swing e he ht hy, ?_⟩
  --> t : ℂ;  x y : ℝ;  ht : IsSquareOf t x y;  hy : |y| ≤ move_tube e
  --> ⊢ ‖dataMove.θ t‖ ≤ (∑ k ∈ range (phase_size 2), move_series_height e k + 1) * rexp (-move_steepness e * x ^ 2)
  rw [add_mul, sum_mul, show dataMove.θ = phaseOfSq 0 2 from rfl, phaseOfSq]
  --> ⊢ ‖∑ k ∈ range (phase_size 2), (dataSeries 0 (phase_first 2 + k)).ofSq t‖ ≤ ∑ i ∈ range (phase_size 2), move_series_height e i * rexp (-move_steepness e * x ^ 2) + 1 * rexp (-move_steepness e * x ^ 2)
  refine le_add_of_le_of_nonneg (norm_sum_le_of_le _ fun k hk => ?_) (by positivity)
  --> k : ℕ;  hk : k ∈ range (phase_size 2)
  --> ⊢ ‖(dataSeries 0 (phase_first 2 + k)).ofSq t‖ ≤ move_series_height e k * rexp (-move_steepness e * x ^ 2)
  obtain ⟨slope, rate⟩ := slopes k (mem_range.1 hk)
  --> slope : 0 < move_slope e k ∧ move_slope e k < 1
  --> rate : move_steepness e ≤ move_slope e k / (2 * series_width (phase_first 2 + k) ^ 2)
  rw [move_series_height, mul_assoc, ← exp_add]
  --> ⊢ … ≤ series_height 0 (phase_first 2 + k) (move_slope e k) * rexp (move_tube e ^ 2 / move_slope e k / (2 * series_width (phase_first 2 + k) ^ 2) + -move_steepness e * x ^ 2)
  refine (Series.norm_ofSq_le _ ht slope).trans
    (mul_le_mul_of_nonneg_left (exp_le_exp.2 ?_) (size k hk))
  --> ⊢ (y ^ 2 / move_slope e k - move_slope e k * x ^ 2) / (2 * (dataSeries 0 (phase_first 2 + k)).width ^ 2) ≤ … + -move_steepness e * x ^ 2
  have := slope.1
  --> this : 0 < move_slope e k
  have hy := sq_le_sq.2 (hy.trans (le_abs_self _))
  --> hy : y ^ 2 ≤ move_tube e ^ 2
  dsimp only [dataSeries]
  --> ⊢ … / … ≤ move_tube e ^ 2 / move_slope e k / (2 * series_width (phase_first 2 + k) ^ 2) + -move_steepness e * x ^ 2
  linear_combination x ^ 2 * rate + hy / move_slope e k / (2 * series_width (phase_first 2 + k) ^ 2)

/-- The envelope with a small height, which bounds the aliasing. -/
theorem low : dataMove.Envelope (move_tube 0) (move_rate 0) (move_height 0) :=
  h.envelope (one_pos.trans h.two)

/-- The envelope with a fast decay, which bounds the tails. -/
theorem steep : dataMove.Envelope (move_tube 1) (move_rate 1) (move_height 1) := h.envelope h.two

theorem isCharge (d : ℝ) : IsCharge (2 * move_tube 0) (move_charge_size 0) (dataMove.ofLength d) :=
  h.low.isCharge.scale d

/-- The clouds are negligible at high wave numbers. -/
theorem norm_cloud_le (x : Space) {q : Space} (hq : |k| ≤ ‖q‖) :
    ‖dataMove.cloud x q‖ ≤ move_cloud_beyond k :=
  ((h.steep.tube_cloud x).norm_le q).trans (mul_le_mul_of_nonneg_left
    (exp_le_exp.2
      (mul_le_mul_of_nonpos_left (sq_le_sq.2 (by simpa)) (by linarith [h.steep.rate_pos])))
    h.steep.size_nonneg.2)

/-- The checker's value of the kernel. -/
theorem norm_kernel_sub_le (hd : 0 < d) :
    ‖dataMove.kernel (d • Dir.up) - ⟨move_kernel 0 d, move_kernel 1 d⟩‖ ≤ move_kernel_error d := by
  refine le_of_eq_of_le ?_ (h.low.norm_kernel_sub_le h.steep h.spacing_pos h.spheres hd.le)
  --> ⊢ … = ‖dataMove.kernel (d • ↑Dir.up) - ∑ m ∈ range move_spheres, ↑(sphereWeight move_spacing m * bessel 0 (d * midNode move_spacing m)) * dataMove.symbolSubOne ↑(midNode move_spacing m ^ 2)‖
  congr 2
  --> ⊢ { re := move_kernel 0 d, im := move_kernel 1 d } = ∑ m ∈ range move_spheres, ↑(sphereWeight move_spacing m * bessel 0 (d * midNode move_spacing m)) * dataMove.symbolSubOne ↑(midNode move_spacing m ^ 2)
  have sinc (m) : sin (d * move_momentum m) / (d * move_momentum m) =
      bessel 0 (d * midNode move_spacing m) :=
    div_eq_of_eq_mul (mul_pos hd (midNode_pos h.spacing_pos m)).ne'
      ((mul_bessel_zero _).symm.trans (mul_comm ..))
  apply Complex.ext <;> simp only [move_kernel, sinc, dataMove_symbolSubOne, Complex.re_sum,
    Complex.im_sum, Complex.re_ofReal_mul, Complex.im_ofReal_mul] <;> rfl

end HasEnvelopes

end Jellium.Sharp

end Jellium.Upper.Sharp.Charge.Move

section Jellium.Upper.Sharp.Charge.Tables

/-!
# The checker's partial waves of the charges

We apply `Spheres.lean` to the formulas of `Clouds.py`. The index `a` is a shell, `i` a wave number,
`m` a sphere of momenta, `q` a rule for the angle on that sphere, and `l` a degree. The main
statement is `HasCharges.charge`.
-/

open MeasureTheory Real Finset Numerics Jellium.Math Jellium.Kick Jellium.Dipoles
open Complex (I)
open scoped Shortcuts ComplexConjugate

namespace Jellium.Sharp

/-- The assertions of `Clouds.py`. -/
structure CloudChecks : Prop where
  number_pos : ∀ i < move_numbers, 0 < move_number i
  length : ∀ a < shell_count, 0 < shell_length a ∧ shell_length a ≤ move_longest
  node : ∀ q < move_rules + 1, ∀ b < 8 * q, |move_node q b| ≤ 1
  /-- The spheres reach far enough for our bound on their tail, and each knows its wave number. -/
  rows : ∀ i < move_numbers,
    (move_rows i = 0 ∨ 1 < 2 * move_rate 1 * (move_spacing * move_rows i) ^ 2) ∧
    ∀ m < move_rows i, move_owner (move_first i + m) = i
  /-- Each sphere has one of the rules, and each of its chunks of storage points back to it. -/
  chunks : ∀ i < move_numbers, ∀ m < move_rows i,
    letI row := move_first i + m
    0 < move_chunks row ∧ move_chunks row ≤ move_rules ∧
    ∀ c < move_chunks row, move_chunk_row (move_first_chunk row + c) = row

/-- All that we need to know about the tables of the charges. -/
structure HasCharges : Prop extends HasEnvelopes, CloudChecks

/-- The checker's value of the kernel, at the length of a shell. -/
noncomputable def shellTip (a : ℕ) : ℂ := ⟨move_tip a 0, move_tip a 1⟩

/-- The formula of `move_cloud`, for any length. -/
noncomputable def cloudWave (d : ℝ) (i l : ℕ) : ℝ :=
  if l < move_degrees ∧ move_faint < move_mass i l then
    ∑ m ∈ range (move_rows i),
      sharp_wave l (d * move_momentum m) / √(2 * l + 1) * move_symbol (move_first i + m) l
  else 0

theorem norm_shellTip (a : ℕ) : ‖shellTip a‖ = move_tip_norm a := Complex.norm_eq_sqrt_sq_add_sq _

theorem dataMove_pairAt (k p x : ℝ) :
    dataMove.pairAt k p x = ⟨move_pair 0 k p x, -move_pair 1 k p x⟩ := by
  rw [Move.pairAt, dataMove_symbolSubOne, dataMove_symbolSubOne]
  --> ⊢ { re := cos (phase_value 0 2 (p ^ 2 + k ^ 2 / 4 + p * k * x)) - 1, im := sin (phase_value 0 2 (p ^ 2 + k ^ 2 / 4 + p * k * x)) } * (starRingEnd ℂ) { re := cos (phase_value 0 2 (p ^ 2 + k ^ 2 / 4 - p * k * x)) - 1, im := sin (phase_value 0 2 (p ^ 2 + k ^ 2 / 4 - p * k * x)) } = …
  apply Complex.ext <;> simp [move_pair, cos_sub, sin_sub] <;> ring

/-- The checker neglects the smallest Bessel functions, and all those that it doesn't keep. -/
theorem abs_move_bessel_sub_le {x : ℝ} (h : 0 < x) (l : ℕ) (kept : Prop) [Decidable kept] :
    ‖(if kept then sharp_wave l x / √(2 * l + 1) else 0) - bessel l x‖ ≤
      if kept then 1e-16 else 1 := by
  split; swap
  --> h✝ : ¬kept  ⊢ ‖0 - bessel l x‖ ≤ 1
  · simpa [← ofReal_bessel] using norm_cbessel_le l x
  --> h✝ : kept  ⊢ ‖sharp_wave l x / √(2 * ↑l + 1) - bessel l x‖ ≤ 1e-16
  rw [div_sub' (by positivity), norm_div, norm_of_nonneg (sqrt_nonneg _)]
  --> ⊢ ‖sharp_wave l x - √(2 * ↑l + 1) * bessel l x‖ / √(2 * ↑l + 1) ≤ 1e-16
  exact (div_le_self (norm_nonneg _) (one_le_sqrt.2 (by simp))).trans (abs_sharp_wave_sub_le h l)

namespace HasCharges

variable (h : HasCharges) {a i q : ℕ} {k p : ℝ}
include h

/-- The partial waves of the symbol of the cloud. Its real part is even, and its imaginary part is
odd, so half of the rule is enough. -/
theorem exists_waves (pos : 0 < q) (hq : q ≤ move_rules) (hk : 0 < k) (hp : 0 < p) :
    ∃ c : ℕ → ℂ, NearSeries (dataMove.pairAt k p) (16 * q) c (move_rule_error q k p) ∧
      ∀ l, ((-I) ^ l * c l).re =
        sharp_quarter l 1 1 * ∑ b ∈ range (8 * q),
          move_zonal q l b * (move_share q b * move_pair (l % 2) k p (move_node q b)) := by
  -- We complete the rule by its mirror image. Either envelope bounds its error, and we take the
  -- better one.
  have near {κ a H} (e : dataMove.Envelope κ a H) := nearSeries_of_samples (L := 16 * q)
    (s := range (8 * q) ×ˢ range 2) (x := fun b => (-1) ^ b.2 * move_node q b.1)
    (w := fun l b => (-1) ^ (b.2 * l) * (move_zonal q l b.1 * move_share q b.1) / 2)
    (gain := move_gain q) (skew := move_skew q) (by omega)
    (fun b hb => by simpa using h.node q (by omega) b.1 (by grind))
    (by simp [sum_product, move_gain, abs_div, mul_div_cancel₀]) (by
      --> κ a H : ℝ;  e : dataMove.Envelope κ a H
      --> ⊢ ∑ l ∈ range (16 * q), ∑ k ∈ range (16 * q), |∑ i ∈ range (8 * q) ×ˢ range 2, (-1) ^ (i.2 * l) * (move_zonal q l i.1 * move_share q i.1) / 2 * zonal k ((-1) ^ i.2 * move_node q i.1) - if k = l then 1 else 0| = move_skew q
      simp only [move_skew, sum_product, ite_sum_zero, Nat.cast_ite, Nat.cast_one, Nat.cast_zero]
      --> ⊢ ∑ x ∈ range (16 * q), ∑ x_1 ∈ range (16 * q), |∑ x_2 ∈ range (8 * q), ∑ x_3 ∈ range 2, (-1) ^ (x_3 * x) * (move_zonal q x x_2 * move_share q x_2) / 2 * zonal x_1 ((-1) ^ x_3 * move_node q x_2) - if x_1 = x then 1 else 0| = ∑ x ∈ range (16 * q), ∑ x_1 ∈ range (16 * q), |(∑ x_2 ∈ range (8 * q), if (x + x_1) % 2 = 0 then move_zonal q x x_2 * move_share q x_2 * move_zonal q x_1 x_2 else 0) - if x_1 = x then 1 else 0|
      congr! 5 with l _ n hn b hb
      --> l : ℕ;  a✝ : l ∈ range (16 * q);  n : ℕ;  hn : n ∈ range (16 * q);  b : ℕ;  hb : b ∈ range (8 * q)
      --> ⊢ ∑ x ∈ range 2, (-1) ^ (x * l) * (move_zonal q l b * move_share q b) / 2 * zonal n ((-1) ^ x * move_node q b) = if (l + n) % 2 = 0 then move_zonal q l b * move_share q b * move_zonal q n b else 0
      rw [move_zonal.eq_1 q n, ite_eq_left (And.intro (mem_range.1 hn) (mem_range.1 hb))]
      --> ⊢ … = if (l + n) % 2 = 0 then move_zonal q l b * move_share q b * sharp_zonal n (move_node q b) else 0
      simp [sum_range_succ, zonal_neg, sharp_zonal_eq, neg_one_pow_eq_ite]
      grind)
    (by fun_prop) (dataMove.norm_pairAt_le k p) (e.strip_pairAt_min hk hp)
  --> near : ∀ {κ a H : ℝ}, dataMove.Envelope κ a H → NearSeries (dataMove.pairAt k p) (16 * q) (fun l => ∑ i ∈ range (8 * q) ×ˢ range 2, ↑((-1) ^ (i.2 * l) * (move_zonal q l i.1 * move_share q i.1) / 2) * dataMove.pairAt k p ((-1) ^ i.2 * move_node q i.1)) ((1 + move_gain q + move_skew q) * (2 * (H ^ 2 * rexp (-(a / 2) * k ^ 2) * rexp (-(2 * a) * p ^ 2)) * geomTail (arsinh (2 * κ / min k (2 * p))) (16 * q)) + move_skew q * 4)
  refine ⟨_, .of_eq (min_rec' _ (near h.low) (near h.steep)) (fun _ _ => rfl) (fun _ _ => rfl) ?_,
    fun l => ?_⟩
  · rw [min_add_add_right]
    exact add_le_add le_rfl (mul_le_mul_of_nonneg_right (le_max_left ..) zero_le_four)
  -- A node and its image together keep the real part for even degrees, and the imaginary part for
  -- odd ones.
  --> l : ℕ
  --> ⊢ ((-I) ^ l * ∑ i ∈ range (8 * q) ×ˢ range 2, ↑((-1) ^ (i.2 * l) * (move_zonal q l i.1 * move_share q i.1) / 2) * dataMove.pairAt k p ((-1) ^ i.2 * move_node q i.1)).re = …
  rw [sum_product, mul_sum, mul_sum, Complex.re_sum]
  --> ⊢ ∑ i ∈ range (8 * q), ((-I) ^ l * ∑ y ∈ range 2, ↑((-1) ^ ((i, y).2 * l) * (move_zonal q l (i, y).1 * move_share q (i, y).1) / 2) * dataMove.pairAt k p ((-1) ^ (i, y).2 * move_node q (i, y).1)).re = ∑ i ∈ range (8 * q), sharp_quarter l 1 1 * (move_zonal q l i * (move_share q i * move_pair (l % 2) k p (move_node q i)))
  refine sum_congr rfl fun b _ => ?_
  --> b : ℕ;  x✝ : b ∈ range (8 * q)
  --> ⊢ ((-I) ^ l * ∑ y ∈ range 2, ↑((-1) ^ ((b, y).2 * l) * (move_zonal q l (b, y).1 * move_share q (b, y).1) / 2) * dataMove.pairAt k p ((-1) ^ (b, y).2 * move_node q (b, y).1)).re = sharp_quarter l 1 1 * (move_zonal q l b * (move_share q b * move_pair (l % 2) k p (move_node q b)))
  simp only [sum_range_succ, sum_range_zero, pow_one, neg_one_mul, Move.pairAt_neg, one_mul]
  --> ⊢ ((-I) ^ l * (0 + ↑((-1) ^ (0 * l) * (move_zonal q l b * move_share q b) / 2) * dataMove.pairAt k p ((-1) ^ 0 * move_node q b) + ↑((-1) ^ l * (move_zonal q l b * move_share q b) / 2) * (starRingEnd ℂ) (dataMove.pairAt k p (move_node q b)))).re = …
  have := Nat.mod_lt l four_pos
  --> this : l % 4 < 4
  rw [sharp_quarter, pow_eq_pow_mod l (show (-I) ^ 4 = 1 by simp [pow_succ]),
    neg_one_pow_eq_pow_mod_two l, ← Nat.mod_mod_of_dvd l (show 2 ∣ 4 by decide)]
  --> ⊢ ((-I) ^ (l % 4) * (… + ↑((-1) ^ (l % 4 % 2) * (move_zonal q l b * move_share q b) / 2) * …)).re = (if l % 4 = 0 then 1 else if l % 4 = 1 then -1 else if l % 4 = 2 then -1 else 1) * (move_zonal q l b * (move_share q b * move_pair (l % 4 % 2) k p (move_node q b)))
  interval_cases l % 4 <;> simp [pow_succ, dataMove_pairAt] <;> ring

/-- The checker lists the partial waves of the symbol on sphere `m` of wave number `i`, as far as
the rule of that sphere reaches. -/
theorem exists_symbol (hi : i < move_numbers) (m : ℕ) (hm : m < move_rows i) :
    ∃ c : ℕ → ℂ, NearSeries (dataMove.pairAt (move_number i) (move_momentum m)) move_degrees c
        (move_sphere_error i m) ∧
      (∀ l ≥ move_degrees, c l = 0) ∧
      ∀ l, sphereWeight move_spacing m * ((-I) ^ l * c l).re =
        move_symbol (move_first i + m) l := by
  obtain ⟨pos, le, chunk⟩ := h.chunks i hi m hm
  --> pos : 0 < move_chunks (move_first i + m);  le : move_chunks (move_first i + m) ≤ move_rules
  --> chunk : ∀ c < move_chunks (move_first i + m), move_chunk_row (move_first_chunk (move_first i + m) + c) = move_first i + m
  obtain ⟨c, near, coeff⟩ :=
    h.exists_waves (p := move_momentum m) pos le (h.number_pos i hi) (midNode_pos h.spacing_pos m)
  --> c : ℕ → ℂ
  --> near : NearSeries (dataMove.pairAt (move_number i) (move_momentum m)) (16 * move_chunks (move_first i + m)) c (move_rule_error (move_chunks (move_first i + m)) (move_number i) (move_momentum m))
  --> coeff : ∀ (l : ℕ), ((-I) ^ l * c l).re = sharp_quarter l 1 1 * ∑ b ∈ range (8 * move_chunks (move_first i + m)), move_zonal (move_chunks (move_first i + m)) l b * (move_share (move_chunks (move_first i + m)) b * move_pair (l % 2) (move_number i) (move_momentum m) (move_node (move_chunks (move_first i + m)) b))
  have few : _ ≤ move_degrees := Nat.mul_le_mul_left 16 le
  --> few : 16 * move_chunks (move_first i + m) ≤ move_degrees
  refine ⟨_, near.pad few, fun l hl => ite_eq_right (by omega), fun l => ?_⟩
  --> l : ℕ
  --> ⊢ sphereWeight move_spacing m * ((-I) ^ l * if l < 16 * move_chunks (move_first i + m) then c l else 0).re = move_symbol (move_first i + m) l
  rw [move_symbol]
  --> ⊢ … = if l < 16 * move_chunks (move_first i + m) then move_listed_symbol (16 * move_first_chunk (move_first i + m) + l) else 0
  split_ifs with hl; swap; /-> hl : ¬l < 16 * move_chunks (move_first i + m)  ⊢ sphereWeight move_spacing m * ((-I) ^ l * 0).re = 0 -/ simp
  --> hl : l < 16 * move_chunks (move_first i + m)  ⊢ sphereWeight move_spacing m * ((-I) ^ l * c l).re = …
  simp +contextual (disch := grind) only [coeff, move_listed_symbol, move_sample, move_sphere,
    Nat.mul_add_div, chunk, (h.rows i hi).2 m hm, Nat.add_sub_cancel_left]
  rfl

/-- The partial waves of the cloud, for any length that the spheres allow. -/
theorem nearSeries_cloudWave {d : ℝ} (hd : 0 < d) (longest : d ≤ move_longest)
    (hi : i < move_numbers) :
    NearSeries (dataMove.cloudAt d (move_number i)) move_degrees
      (cloudWave d i ·) (move_cloud_error i) := by
  choose! c near _ symbol using h.exists_symbol hi
  --> c : ℕ → ℕ → ℂ
  --> near : ∀ m < move_rows i, NearSeries (dataMove.pairAt (move_number i) (move_momentum m)) move_degrees (c m) (move_sphere_error i m)
  --> h✝ : ∀ m < move_rows i, ∀ l ≥ move_degrees, c m l = 0
  --> symbol : ∀ m < move_rows i, ∀ (l : ℕ), sphereWeight move_spacing m * ((-I) ^ l * c m l).re = move_symbol (move_first i + m) l
  refine (dataMove.nearSeries_cloud (N := move_rows i) h.spacing_pos (fun n => ?_) near).round
    fun l hl => ?_
  --> n : Dir  ⊢ (long)
  · split_ifs with none
    --> none : move_rows i = 0
    --> ⊢ ‖dataMove.cloud (d • ↑n) (move_number i • ↑Dir.up) - ∑ m ∈ range (move_rows i), ↑(sphereWeight move_spacing m) * ∫ (ω : Dir), fourierWave (d • ↑n) (midNode move_spacing m • ↑ω) * pairSymbol (fun x => dataMove.symbol x - 1) (move_number i • ↑Dir.up) (midNode move_spacing m • ↑ω) ∂𝕊‖ ≤ move_cloud_beyond (move_number i)
    · simpa [none] using h.norm_cloud_le _ (Dir.up.norm_smul _).ge
    --> none : ¬move_rows i = 0  ⊢ (long)
    refine (norm_kernelOf_sub_spheres (h.low.tube_pair _) (mul_pos two_pos h.low.rate_pos)
      (h.steep.tube_pair _).norm_le h.spacing_pos ((h.rows i hi).1.resolve_left none)
      (((n.norm_smul _).trans (abs_of_pos hd)).trans_le longest)).trans_eq ?_
    simp only [gaussian, Dir.norm_smul, sq_abs]
    rfl
  --> l : ℕ;  hl : l < move_degrees
  --> ⊢ ‖↑(cloudWave d i l) - ↑(∑ m ∈ range (move_rows i), bessel l (d * midNode move_spacing m) * (sphereWeight move_spacing m * ((-I) ^ l * c m l).re))‖ ≤ (if move_faint < move_mass i l then 1e-16 else 1) * move_mass i l
  simp only [← Complex.ofReal_sub, Complex.norm_real, cloudWave, hl, true_and, ite_sum_zero,
    ← sum_sub_distrib]
  --> ⊢ ‖∑ x ∈ range (move_rows i), ((if move_faint < move_mass i l then sharp_wave l (d * move_momentum x) / √(2 * ↑l + 1) * move_symbol (move_first i + x) l else 0) - bessel l (d * midNode move_spacing x) * (sphereWeight move_spacing x * ((-I) ^ l * c x l).re))‖ ≤ …
  refine (norm_sum_le_of_le _ fun m hm => ?_).trans (mul_sum ..).ge
  --> m : ℕ;  hm : m ∈ range (move_rows i)
  --> ⊢ ‖(if move_faint < move_mass i l then sharp_wave l (d * move_momentum m) / √(2 * ↑l + 1) * move_symbol (move_first i + m) l else 0) - bessel l (d * midNode move_spacing m) * (sphereWeight move_spacing m * ((-I) ^ l * c m l).re)‖ ≤ … * |move_symbol (move_first i + m) l|
  rw [symbol m (mem_range.1 hm), ← ite_zero_mul, ← sub_mul]
  --> ⊢ ‖((if move_faint < move_mass i l then … else 0) - …) * move_symbol (move_first i + m) l‖ ≤ …
  exact norm_mul_le_of_le (abs_move_bessel_sub_le (mul_pos hd (midNode_pos h.spacing_pos m)) ..)
    le_rfl

variable (ha : a < shell_count)
include ha

theorem norm_tip_sub_le :
    ‖dataMove.kernel (shell_length a • Dir.up) - shellTip a‖ ≤ move_tip_error a :=
  h.norm_kernel_sub_le (h.length a ha).1

/-- The partial waves of the tips. -/
theorem tips (hk : 0 < k) (L : ℕ) :
    NearSeries (dataMove.tipsAt (shell_length a) k) L
      (move_tips a k ·) (move_tips_error a k L) := by
  simp only [move_tips, move_tips_error, sharp_quarter_eq, ← norm_shellTip]
  --> ⊢ NearSeries … L (fun x => ↑(2 * (I ^ x * { re := move_tip a 0, im := move_tip a 1 }).re * sharp_wave x (shell_length a * k / 2))) (2 * ‖shellTip a‖ * (sharp_wave_tail L (shell_length a * k / 2) + ↑L * 1e-16) + 2 * move_tip_error a)
  exact dataMove.nearSeries_tips (h.norm_tip_sub_le ha) (half_pos (mul_pos (h.length a ha).1 hk)) L

/-- At high wave numbers only the tips remain. -/
theorem norm_charge_le (n : Dir) {q : Space} (hq : |k| ≤ ‖q‖) :
    ‖dataMove.ofLength (shell_length a) n q‖ ≤ move_charge_beyond a k := by
  rw [Move.ofLength, Move.charge_eq]
  --> ⊢ ‖dataMove.tips (shell_length a • ↑n) q + dataMove.cloud (shell_length a • ↑n) q‖ ≤ move_charge_beyond a k
  refine norm_add_le_of_le ((norm_add_le _ _).trans ?_) (h.norm_cloud_le _ hq)
  --> ⊢ ‖(starRingEnd ℂ) (dataMove.kernel (shell_length a • ↑n)) * fourierWave q (2⁻¹ • shell_length a • ↑n)‖ + ‖dataMove.kernel (shell_length a • ↑n) * fourierWave q (-(2⁻¹ • shell_length a • ↑n))‖ ≤ 2 * (move_tip_norm a + move_tip_error a)
  simp only [norm_mul, norm_fourierWave, Complex.norm_conj, dataMove.kernel_smul _ n,
    ← norm_shellTip]
  --> ⊢ ‖dataMove.kernel (shell_length a • ↑Dir.up)‖ * 1 + ‖dataMove.kernel (shell_length a • ↑Dir.up)‖ * 1 ≤ 2 * (‖shellTip a‖ + move_tip_error a)
  linarith [(norm_sub_norm_le _ _).trans (h.norm_tip_sub_le ha)]

variable (hi : i < move_numbers)
include hi

/-- The partial waves of the cloud. -/
theorem cloud :
    NearSeries (dataMove.cloudAt (shell_length a) (move_number i)) move_degrees
      (move_cloud a i ·) (move_cloud_error i) :=
  h.nearSeries_cloudWave (h.length a ha).1 (h.length a ha).2 hi

theorem cloud_resized (L : ℕ) :
    NearSeries (dataMove.cloudAt (shell_length a) (move_number i)) L
      (move_cloud a i ·) (move_cloud_rest a i L) := by
  simpa [move_cloud_rest] using (h.cloud ha hi).resize
    (fun l hl => by rw [move_cloud, ite_eq_right (by omega), Complex.ofReal_zero]) L

/-- **The partial waves of the charge of a shell**, with any number of degrees. -/
theorem charge (L : ℕ) :
    NearSeries ((dataMove.ofLength (shell_length a)).profile (move_number i)) L
      (move_charge a i ·) (move_charge_error a i L) :=
  ((h.tips ha (h.number_pos i hi) L).add (h.cloud_resized ha hi L)).of_eq
    (fun _ _ => (dataMove.charge_eq _ _).symm) (fun _ _ => (Complex.ofReal_add ..).symm) le_rfl

end HasCharges

end Jellium.Sharp

end Jellium.Upper.Sharp.Charge.Tables

section Jellium.Upper.Sharp.Globe

/-!
# Finite sums over the positions of two dipoles

Apart from their lengths, the position of two dipoles is given by a distance and three axes. By
isotropy the first axis may point up, and the second may lie on a meridian. So the grid has two
tilts and an azimuth. Each of its points serves for both signs of the second dipole.

A tilt is a polar angle. There are two integrands: `middleTerm` has the smooth part of the Coulomb
energy, and `endTerm` belongs to the hard core between two of the point charges, or tips.
-/

open Finset Real Jellium.Math Jellium.Kick Jellium.Dipoles
open scoped ComplexConjugate

noncomputable section

namespace Jellium.Sharp

/-- The cosines of some tilts, with their weights. -/
structure Tilts where
  size : ℕ
  (height share : ℕ → ℝ)

/-- A grid for two axes. Ring `(i, j)` has `turns i j` evenly spaced azimuths in `(0, π)`. -/
structure Globe where
  (outer inner : Tilts)
  turns : ℕ → ℕ → ℕ

/-- The weighted sum of `F` over the grid `G`. For `endTerm` it stands for the mean over both axes.
For `middleTerm` we need only the upper half of each sphere, and so get a quarter of that mean. -/
def Globe.sum (G : Globe) (F : Space → Space → ℝ) : ℝ :=
  ∑ i ∈ range G.outer.size, G.outer.share i * ∑ j ∈ range G.inner.size,
    G.inner.share j * ((∑ k ∈ range (G.turns i j), F (direction (G.outer.height i) 0)
      (direction (G.inner.height j) (midNode (π / G.turns i j) k))) / G.turns i j)

variable (W : Move) (E : Space → Space → Space → ℂ) (Γ : Dipole → Dipole → ℂ)

/-- The energy `E` of two dipoles times their correlation. Their axes are `n` and `± n'`, and the
middle of the first is at the height `r` above that of the second. -/
def middleTerm (d d' r : ℝ) (n n' : Space) : ℝ :=
  let term (m : Space) := E n m (r • Dir.up) * onShells Γ d d' (n, m) (r • Dir.up)
  (term n' + term (-n')).re

/-- The product of two tips, a vector `s m` apart, times the correlation. The first dipole points
up, and the second along `± n'`. -/
def endTerm (d d' s : ℝ) (n' m : Space) : ℝ :=
  let R (n : Space) := onShells Γ d d' (Dir.up, n) (s • m - (d / 2) • Dir.up + (d' / 2) • n')
  let w (d : ℝ) := W.kernel (d • Dir.up)
  (conj (w d) * (conj (w d') * R n' + w d' * R (-n'))).re

end Jellium.Sharp

end

end Jellium.Upper.Sharp.Globe

section Jellium.Upper.Sharp.Isotropy

/-!
# Isotropic functions of two axes and a vector

In the mean of such a function over all three directions, any one of them may be held fixed.

The axes are those of two dipoles, and the vector joins them. We hold the vector fixed for the grid
about their middles, and the first axis for the grid about two close ends. `𝕊` is the uniform
probability on directions. `IsFamily f` says that `f` is bounded, and integrable in the vector
uniformly in the other arguments.
-/

open MeasureTheory Real Jellium.Math Jellium.Kick Jellium.Dipoles
open scoped Shortcuts ComplexConjugate

namespace Jellium.Sharp

/-- `f` is invariant under rotations and reflections. -/
def IsIsotropic (f : Space × Space → Space → ℂ) : Prop :=
  ∀ (U : Space ≃ₗᵢ[ℝ] Space) n n' r, f (U n, U n') (U r) = f (n, n') r

variable {X : Type} [MeasurableSpace X] {Γ : Dipole → Dipole → ℂ} {f : Space × Space → Space → ℂ}

theorem IsSymmetric.isotropic (h : IsSymmetric Γ) (d d' : ℝ) : IsIsotropic (onShells Γ d d') :=
  fun U n n' r => .trans (by simp [onShells, centred]) (h.motion U.toAffineIsometryEquiv _ _)

/-- Reversing both axes conjugates the correlation. -/
theorem IsSymmetric.onShells_neg (h : IsSymmetric Γ) (d d' : ℝ) (n n' r : Space) :
    onShells Γ d d' (-n, -n') r = conj (onShells Γ d d' (n, n') r) :=
  .trans (by simp [onShells, centred]) (h.swap _ _)

theorem isFamily_shift {f : X → Space → ℂ} (h : IsFamily f) (a : X → Space)
    (ha : Measurable a := by fun_prop) : IsFamily fun x r => f x (r + a x) :=
  ⟨h.isBdd.comp fun p : X × Space => (p.1, p.2 + a p.1),
    h.integral_le.imp fun _ h x =>
      ⟨(h x).1.comp_add_right _, (integral_add_right_eq_self (‖f x ·‖) _).trans_le (h x).2⟩⟩

theorem isFamily_mul {f φ : X → Space → ℂ} (h : IsFamily f)
    (hφ : IsBdd fun p : X × Space => φ p.1 p.2) : IsFamily fun x r => φ x r * f x r :=
  have ⟨⟨_, b⟩, D, hD⟩ := And.intro h.integral_le hφ.bounded
  have i (x) := (b x).1.bdd_mul (hφ.comp (Prod.mk x)).measurable.aestronglyMeasurable
    (.of_forall fun r => hD (x, r))
  ⟨hφ.mul h.isBdd, _, fun x => ⟨i x,
    ((integral_mono (i x).norm ((b x).1.norm.const_mul D)
      fun r => norm_mul_le_of_le (hD (x, r)) le_rfl).trans_eq (integral_const_mul ..)).trans
      (mul_le_mul_of_nonneg_left (b x).2 ((norm_nonneg _).trans (hD (x, 0))))⟩⟩

theorem integrable_family {f : X → Space → ℂ} (h : IsFamily f) (μ : Measure X) [IsFiniteMeasure μ] :
    Integrable (fun p => f p.1 p.2) (μ.prod volume) :=
  have hm := h.isBdd.measurable.aestronglyMeasurable (μ := μ.prod volume)
  h.integral_le.elim fun C hC => (integrable_prod_iff hm).2 ⟨.of_forall h.integrable,
    .of_bound hm.norm.integral_prod_right' C (.of_forall fun x =>
      (norm_of_nonneg (integral_nonneg fun _ => norm_nonneg _)).trans_le (hC x).2)⟩

theorem re_mean_dirs {F : Dir → Dir → ℂ} (h : IsBdd fun p : Dir × Dir => F p.1 p.2) :
    (∫ n, ∫ n', F n n' ∂𝕊 ∂𝕊).re = ∫ n, ∫ n', (F n n').re ∂𝕊 ∂𝕊 :=
  have hi := integrable_of_isBdd (μ := 𝕊²) h
  (congrArg _ (integral_prod _ hi).symm).trans ((integral_re hi).symm.trans (integral_prod _ hi.re))

/-- The mean over two of the directions doesn't depend on the third. -/
theorem mean_eq_up {G : Space → Space → Space → ℂ}
    (h : ∀ (U : Space ≃ₗᵢ[ℝ] Space) x y z, G (U x) (U y) (U z) = G x y z) :
    ∫ m, ∫ n, ∫ n', G m n n' ∂𝕊 ∂𝕊 ∂𝕊 = ∫ n, ∫ n', G Dir.up n n' ∂𝕊 ∂𝕊 := by
  refine integral_eq_const (.of_forall fun m => ?_)
  --> m : Dir
  --> ⊢ ∫ (n : Dir), ∫ (n' : Dir), G ↑m ↑n ↑n' ∂𝕊 ∂𝕊 = ∫ (n : Dir), ∫ (n' : Dir), G ↑Dir.up ↑n ↑n' ∂𝕊 ∂𝕊
  obtain ⟨U, e, -⟩ :=
    exists_isometry_pair (y := 0) (y' := 0) ((Dir.norm m).trans Dir.up.norm.symm) rfl (by simp)
  --> U : Space ≃ₗᵢ[ℝ] Space;  e : U ↑m = ↑Dir.up
  simp only [← h U m, e, integral_dir_comp U (G _ _)]
  --> ⊢ ∫ (n : Dir), ∫ (n_1 : Dir), G (↑Dir.up) (U ↑n) ↑n_1 ∂𝕊 ∂𝕊 = ∫ (n : Dir), ∫ (n' : Dir), G ↑Dir.up ↑n ↑n' ∂𝕊 ∂𝕊
  exact integral_dir_comp U fun n => ∫ n', G _ n n' ∂𝕊

namespace IsIsotropic

variable (h : IsIsotropic f) (hf : IsFamily f)
include h hf

/-- We may hold the first axis fixed, instead of the vector. -/
theorem mean_turn (r : ℝ) :
    ∫ n, ∫ n', f (n, n') (r • Dir.up) ∂𝕊 ∂𝕊 = ∫ n', ∫ m, f (Dir.up, n') (r • m) ∂𝕊 ∂𝕊 := by
  have hb := hf.isBdd.comp fun p : (Dir × Dir) × Dir => ((p.1.2.1, p.2.1), r • p.1.1.1)
  --> hb : IsBdd fun y => f ((↑y.1.2, ↑y.2), r • ↑y.1.1).1 ((↑y.1.2, ↑y.2), r • ↑y.1.1).2
  rw [← mean_eq_up (G := fun m n n' => f (n, n') (r • m)) fun U _ _ _ => by rw [← U.map_smul, h],
    integral_integral_swap (by exact integrable_of_isBdd (isBdd_mean hb)),
    mean_eq_up (G := fun n m n' => f (n, n') (r • m)) fun U _ _ _ => by rw [← U.map_smul, h]]
  --> ⊢ ∫ (n : Dir), ∫ (n' : Dir), f (↑Dir.up, ↑n') (r • ↑n) ∂𝕊 ∂𝕊 = …
  exact integral_integral_swap
    (integrable_of_isBdd (hf.isBdd.comp fun p : Dir × Dir => ((Dir.up.1, p.2.1), r • p.1.1)))

/-- The integral of an isotropic function with a radial weight `k` is an integral over the distance,
in which the vector points up. The weight may have an integrable pole. -/
theorem integral_eq {k F : ℝ → ℝ} (hk : Measurable k)
    (hi : ∀ {g : Space → ℂ} {b}, Integrable g → (∀ r, ‖g r‖ ≤ b) → Integrable fun r => k ‖r‖ * g r)
    (hF : ∀ r, k r * (∫ n, ∫ n', f (n, n') (r • Dir.up) ∂𝕊 ∂𝕊).re = F r) :
    HasLengths F ∧ (∫ p, (∫ r, k ‖r‖ * f (p.1, p.2) r) ∂𝕊²).re = overLengths F := by
  obtain ⟨hm, b, hb⟩ := hf.dirs.isBdd
  --> hm : Measurable fun p => f (↑p.1.1, ↑p.1.2) p.2;  b : ℝ
  --> hb : ∀ (x : (Dir × Dir) × Space), ‖f (↑x.1.1, ↑x.1.2) x.2‖ ≤ b
  have slice (r) := integrable_of_isBdd (μ := 𝕊²) (hf.dirs.isBdd.comp fun p : Dir × Dir => (p, r))
  --> slice : ∀ (r : Space), Integrable (fun y => f (↑(y, r).1.1, ↑(y, r).1.2) (y, r).2) (𝕊.prod 𝕊)
  have whole : Integrable (fun p => k ‖p.2‖ * f (p.1.1, p.1.2) p.2) (𝕊².prod volume) := by
    refine (integrable_prod_iff' (Measurable.fun_mul (by fun_prop) hm).aestronglyMeasurable).2
      ⟨.of_forall fun r => (slice r).const_mul (k ‖r‖), ?_⟩
    --> ⊢ Integrable (fun y => ∫ (x : Dir × Dir), ‖↑(k ‖(x, y).2‖) * f (↑(x, y).1.1, ↑(x, y).1.2) (x, y).2‖ ∂𝕊.prod 𝕊) volume
    refine (hi (b := b) (integrable_family hf.dirs 𝕊²).norm.ofReal.integral_prod_right fun r =>
      norm_mean_le fun p => by simpa using hb (p, r)).norm.congr (.of_forall fun r => ?_)
    --> r : Space
    --> ⊢ (fun a => ‖↑(k ‖a‖) * ∫ (x : Dir × Dir), ↑‖f (↑(x, a).1.1, ↑(x, a).1.2) (x, a).2‖ ∂𝕊.prod 𝕊‖) r = … r
    simp only [norm_mul, integral_const_mul, integral_ofReal, RCLike.norm_ofReal]
    --> ⊢ ‖↑(k ‖r‖)‖ * |∫ (x : Dir × Dir), ‖f (↑x.1, ↑x.2) r‖ ∂𝕊.prod 𝕊| = ‖↑(k ‖r‖)‖ * ∫ (x : Dir × Dir), ‖f (↑x.1, ↑x.2) r‖ ∂𝕊.prod 𝕊
    rw [abs_of_nonneg (by positivity)]
  rw [integral_integral_swap (by exact whole)]
  --> ⊢ HasLengths F ∧ (∫ (y : Space), ∫ (x : Dir × Dir), ↑(k ‖y‖) * f (↑x.1, ↑x.2) y ∂𝕊.prod 𝕊).re = overLengths F
  refine overLengths_eq whole.integral_prod_right fun r hr => ?_
  --> r : ℝ;  hr : r > 0
  --> ⊢ (∫ (n : Dir), ∫ (x : Dir × Dir), ↑(k ‖r • ↑n‖) * f (↑x.1, ↑x.2) (r • ↑n) ∂𝕊.prod 𝕊 ∂𝕊).re = F r
  simp only [Dir.norm_smul, abs_of_pos hr, integral_const_mul, integral_prod _ (slice _)]
  --> ⊢ (↑(k r) * ∫ (a : Dir), ∫ (x : Dir), ∫ (y : Dir), f (↑x, ↑y) (r • ↑a) ∂𝕊 ∂𝕊 ∂𝕊).re = F r
  rw [mean_eq_up (G := fun m n n' => f (n, n') (r • m)) fun U _ _ _ => by rw [← U.map_smul, h],
    Complex.re_ofReal_mul, hF]

end IsIsotropic

end Jellium.Sharp

end Jellium.Upper.Sharp.Isotropy

section Jellium.Upper.Sharp.Charge.Ewald

/-!
# Ewald's split of the energy of two dipoles

The Coulomb energy of two dipoles is singular where two tips meet. We take the `hardCore` out of
their repulsion, and integrate it in polar coordinates about that point. What is left is smooth, and
we integrate it about the middles of the dipoles.

The main statement is `pairEnergy_eq`. Its two integrals become the two jobs of each pair of shells.
`σ` is the width of Ewald's Gaussian.
-/

open MeasureTheory Real Jellium.Math Jellium.Kick Jellium.Dipoles
open scoped Shortcuts ComplexConjugate

namespace Jellium.Sharp

variable {Γ : Dipole → Dipole → ℂ} {f : Space × Space → Space → ℂ} {ρ' : Charge} {χ : Space → ℂ}
  {σ : ℝ}

theorem isBdd_hardWaves (σ : ℝ) : IsBdd fun q : Space => 1 - gaussian (σ ^ 2 / 4) q :=
  .sub (.const 1) ⟨Continuous.measurable (by fun_prop), 1,
    fun q => (norm_gaussian _ _).trans_le (gaussian_le_one (by positivity) q)⟩

/-- A bounded and isotropic energy of two dipoles, by their axes and their distance. Reversing both
dipoles conjugates it. -/
structure IsPairKernel (E : Space → Space → Space → ℂ) : Prop where
  isBdd : IsBdd fun p : (Space × Space) × Space => E p.1.1 p.1.2 p.2
  map (U : Space ≃ₗᵢ[ℝ] Space) (n n' r : Space) : E (U n) (U n') (U r) = E n n' r
  neg (n n' r : Space) : E (-n) (-n') r = conj (E n n' r)

/-- Its integral against a correlation, in the mean over the axes. -/
noncomputable def inSpace (E : Space → Space → Space → ℂ) (f : Space × Space → Space → ℂ) : ℂ :=
  ∫ p, (∫ r, E p.1 p.2 r * f (p.1, p.2) r) ∂𝕊²

namespace IsPairKernel

variable {E E' : Space → Space → Space → ℂ} {d d' : ℝ} (hE : IsPairKernel E)
include hE

theorem add (h : IsPairKernel E') : IsPairKernel fun n n' r => E n n' r + E' n n' r :=
  ⟨hE.isBdd.add h.isBdd, by simp [hE.map, h.map], by simp [hE.neg, h.neg]⟩

theorem inSpace_add (h : IsPairKernel E') (hf : IsFamily f) :
    inSpace E f + inSpace E' f = inSpace (fun n n' r => E n n' r + E' n n' r) f := by
  have int {E} (h : IsPairKernel E) :=
    integrable_family (isFamily_mul (φ := fun p => E p.1 p.2) hf h.isBdd).dirs 𝕊²
  --> int : ∀ {E : Space → Space → Space → ℂ}, IsPairKernel E → Integrable (fun p => E (↑p.1.1, ↑p.1.2).1 (↑p.1.1, ↑p.1.2).2 p.2 * f (↑p.1.1, ↑p.1.2) p.2) ((𝕊.prod 𝕊).prod volume)
  simp only [inSpace, add_mul]
  --> ⊢ ∫ (p : Dir × Dir), ∫ (r : Space), E (↑p.1) (↑p.2) r * f (↑p.1, ↑p.2) r ∂𝕊.prod 𝕊 + ∫ (p : Dir × Dir), ∫ (r : Space), E' (↑p.1) (↑p.2) r * f (↑p.1, ↑p.2) r ∂𝕊.prod 𝕊 = ∫ (p : Dir × Dir), ∫ (r : Space), E (↑p.1) (↑p.2) r * f (↑p.1, ↑p.2) r + E' (↑p.1) (↑p.2) r * f (↑p.1, ↑p.2) r ∂𝕊.prod 𝕊
  exact (integral_integral_add (int hE) (int h)).symm

/-- The same integral, in polar coordinates about the middles. -/
theorem re_inSpace (h : IsCorrelation Γ) (hs : IsSymmetric Γ) :
    (inSpace E (onShells Γ d d')).re =
      overLengths fun r => (∫ n, ∫ n', middleTerm E Γ d d' r n n' ∂𝕊 ∂𝕊) / 2 := by
  let f (p : Space × Space) (r) := E p.1 p.2 r * onShells Γ d d' p r
  have hf : IsFamily f := isFamily_mul (h.shells d d') hE.isBdd
  have iso : IsIsotropic f := fun U n n' r => by simp only [f, hE.map, hs.isotropic d d' U]
  have key {F} := iso.integral_eq hf (k := fun _ => 1) (F := F) measurable_const
    fun h _ => h.const_mul _
  --> key : ∀ {F : ℝ → ℝ}, (∀ (r : ℝ), 1 * (∫ (n : Dir), ∫ (n' : Dir), f (↑n, ↑n') (r • ↑Dir.up) ∂𝕊 ∂𝕊).re = F r) → HasLengths F ∧ (∫ (p : Dir × Dir), ∫ (r : Space), ↑1 * f (↑p.1, ↑p.2) r ∂𝕊.prod 𝕊).re = overLengths F
  simp only [Complex.ofReal_one, one_mul] at key
  --> key : ∀ {F : ℝ → ℝ}, (∀ (r : ℝ), … = F r) → HasLengths F ∧ (∫ (p : Dir × Dir), ∫ (r : Space), f (↑p.1, ↑p.2) r ∂𝕊.prod 𝕊).re = overLengths F
  refine (key fun r => ?_).2
  --> r : ℝ  ⊢ (∫ (n : Dir), ∫ (n' : Dir), f (↑n, ↑n') (r • ↑Dir.up) ∂𝕊 ∂𝕊).re = …
  have h₁ := hf.isBdd.comp fun p : Dir × Dir => ((p.1.1, p.2.1), r • Dir.up.1)
  --> h₁ : IsBdd fun y => f ((↑y.1, ↑y.2), r • ↑Dir.up).1 ((↑y.1, ↑y.2), r • ↑Dir.up).2
  have h₂ := hf.isBdd.comp fun p : Dir × Dir => ((p.1.1, -p.2.1), r • Dir.up.1)
  -- Both signs of the second dipole give the same mean.
  --> h₂ : IsBdd fun y => f ((↑y.1, -↑y.2), r • ↑Dir.up).1 ((↑y.1, -↑y.2), r • ↑Dir.up).2
  have signs (n : Dir) : ∫ n', f (n, n') (r • Dir.up) + f (n, -n') (r • Dir.up) ∂𝕊 =
      2 * ∫ n', f (n, n') (r • Dir.up) ∂𝕊 := by
    rw [integral_add (integrable_of_isBdd (h₁.comp (Prod.mk n)))
      (integrable_of_isBdd (h₂.comp (Prod.mk n))), two_mul]
    --> ⊢ ∫ (a : Dir), f ((↑(n, a).1, ↑(n, a).2), r • ↑Dir.up).1 ((↑(n, a).1, ↑(n, a).2), r • ↑Dir.up).2 ∂𝕊 + ∫ (a : Dir), f ((↑(n, a).1, -↑(n, a).2), r • ↑Dir.up).1 ((↑(n, a).1, -↑(n, a).2), r • ↑Dir.up).2 ∂𝕊 = … + ∫ (n' : Dir), f (↑n, ↑n') (r • ↑Dir.up) ∂𝕊
    exact congrArg _ (integral_dir_comp (.neg ℝ) fun n' => f (n, n') _)
  refine .trans ?_ (congrArg (· / 2) (re_mean_dirs (h₁.add h₂)))
  --> ⊢ … = (∫ (n : Dir), ∫ (n' : Dir), (fun m => E (↑n) m (r • ↑Dir.up) * onShells Γ d d' (↑n, m) (r • ↑Dir.up)) ↑n' + (fun m => E (↑n) m (r • ↑Dir.up) * onShells Γ d d' (↑n, m) (r • ↑Dir.up)) (-↑n') ∂𝕊 ∂𝕊).re / 2
  change _ = (∫ n : Dir, ∫ n' : Dir, f (n, n') _ + f (n, -n') _ ∂𝕊 ∂𝕊).re / 2
  --> ⊢ … = (∫ (n : Dir), ∫ (n' : Dir), f (↑n, ↑n') (r • ↑Dir.up) + f (↑n, -↑n') (r • ↑Dir.up) ∂𝕊 ∂𝕊).re / 2
  simp [signs, integral_const_mul]

end IsPairKernel

namespace Move

variable (W : Move) (d d' : ℝ)

/-- Each term of the soft product has a cloud or a Gaussian, and so falls fast with the wave
number. -/
theorem softProduct_eq (σ : ℝ) (x x' q : Space) :
    W.softProduct σ x x' q = (W.cloud x q + gaussian (σ ^ 2 / 4) q * W.tips x q) * W.tips x' (-q) +
      W.cloud x' (-q) * W.charge x q := by
  simp only [softProduct, charge_eq]; /-> ⊢ (W.tips x q + W.cloud x q) * (W.tips x' (-q) + W.cloud x' (-q)) - (1 - ↑(gaussian (σ ^ 2 / 4) q)) * (W.tips x q * W.tips x' (-q)) = … + W.cloud x' (-q) * (W.tips x q + W.cloud x q) -/ ring

/-- The soft energy is an absolutely convergent integral over the wave vector. -/
theorem exists_softProduct_le (hσ : 0 < σ) :
    ∃ b : Space → ℝ, Integrable b ∧ ∀ x x' q, ‖coulombHat q * W.softProduct σ x x' q‖ ≤ b q := by
  obtain ⟨⟨_, tips⟩, _, charge⟩ := And.intro W.isConfined_tips.bounded W.isConfined_charge.bounded
  --> tips : ∀ (x y : Space), ‖W.tips x y‖ ≤ w✝¹;  charge : ∀ (x y : Space), ‖W.charge x y‖ ≤ w✝
  obtain ⟨b, C, hi, hC, h⟩ : IsConfined fun q (p : Space × Space) => W.softProduct σ p.1 p.2 q := by
    simp only [softProduct_eq]
    --> ⊢ IsConfined fun q p => (W.cloud p.1 q + ↑(gaussian (σ ^ 2 / 4) q) * W.tips p.1 q) * W.tips p.2 (-q) + W.cloud p.2 (-q) * W.charge p.1 q
    exact (((W.isConfined_cloud.comp _).add
      ((IsConfined.of_schwartz (isSchwartz_gaussian (by positivity))).mul fun _ _ => tips _ _)).mul
      fun _ _ => tips _ _).add
      ((W.isConfined_cloud.comp_neg.comp _).mul fun _ _ => charge _ _)
  exact ⟨_, integrable_coulombHat_mul hi hC, fun x x' q =>
    norm_mul_le_of_le (Complex.norm_of_nonneg (coulombHat_nonneg q)).le (h q (x, x'))⟩

@[fun_prop]
theorem measurable_softProduct (σ : ℝ) :
    Measurable fun p : Space × Space × Space => W.softProduct σ p.1 p.2.1 p.2.2 :=
  Continuous.measurable (by unfold softProduct; /-> ⊢ Continuous fun p => W.charge p.1 p.2.2 * W.charge p.2.1 (-p.2.2) - (1 - ↑(gaussian (σ ^ 2 / 4) p.2.2)) * (W.tips p.1 p.2.2 * W.tips p.2.1 (-p.2.2)) -/ fun_prop)

theorem integrable_softProduct (hσ : 0 < σ) (x x' : Space) :
    Integrable fun q => coulombHat q * W.softProduct σ x x' q :=
  have ⟨_, hi, h⟩ := W.exists_softProduct_le hσ
  hi.mono' (Measurable.aestronglyMeasurable (by fun_prop)) (.of_forall (h x x'))

theorem softEnergy_map (σ : ℝ) (U : Space ≃ₗᵢ[ℝ] Space) (x x' r : Space) :
    W.softEnergy σ (U x) (U x') (U r) = W.softEnergy σ x x' r := by
  simp only [softEnergy, kernelOf, ← hat_comp_isometry, Function.comp_def, softProduct, coulombHat,
    gaussian, ← map_neg U, U.norm_map, charge_map, tips_map]

/-- Inversion in the point halfway between the middles exchanges the two dipoles. -/
theorem softEnergy_swap (σ : ℝ) (x y r : Space) :
    W.softEnergy σ x y r = W.softEnergy σ (-y) (-x) r := by
  simp only [softEnergy, softProduct]
  --> ⊢ kernelOf (fun q => ↑(coulombHat q) * (W.charge x q * W.charge y (-q) - (1 - ↑(gaussian (σ ^ 2 / 4) q)) * (W.tips x q * W.tips y (-q)))) r = kernelOf (fun q => ↑(coulombHat q) * (W.charge (-y) q * W.charge (-x) (-q) - (1 - ↑(gaussian (σ ^ 2 / 4) q)) * (W.tips (-y) q * W.tips (-x) (-q)))) r
  congr 2 with q
  --> q : Space
  --> ⊢ ↑(coulombHat q) * (W.charge x q * W.charge y (-q) - (1 - ↑(gaussian (σ ^ 2 / 4) q)) * (W.tips x q * W.tips y (-q))) = ↑(coulombHat q) * (W.charge (-y) q * W.charge (-x) (-q) - (1 - ↑(gaussian (σ ^ 2 / 4) q)) * (W.tips (-y) q * W.tips (-x) (-q)))
  have charge := W.charge_map (.neg ℝ)
  --> charge : ∀ (x q : Space), W.charge ((LinearIsometryEquiv.neg ℝ) x) ((LinearIsometryEquiv.neg ℝ) q) = W.charge x q
  have tips := W.tips_map (.neg ℝ)
  --> tips : ∀ (x q : Space), W.tips ((LinearIsometryEquiv.neg ℝ) x) ((LinearIsometryEquiv.neg ℝ) q) = W.tips x q
  rw [← charge x, ← charge y, ← tips x, ← tips y]
  --> ⊢ ↑(coulombHat q) * (W.charge ((LinearIsometryEquiv.neg ℝ) x) ((LinearIsometryEquiv.neg ℝ) q) * W.charge ((LinearIsometryEquiv.neg ℝ) y) ((LinearIsometryEquiv.neg ℝ) (-q)) - (1 - ↑(gaussian (σ ^ 2 / 4) q)) * (W.tips ((LinearIsometryEquiv.neg ℝ) x) ((LinearIsometryEquiv.neg ℝ) q) * W.tips ((LinearIsometryEquiv.neg ℝ) y) ((LinearIsometryEquiv.neg ℝ) (-q)))) = …
  simp [mul_comm]

/-- The soft energy is bounded, and has the symmetries that the grid uses. -/
theorem isPairKernel (hσ : 0 < σ) : IsPairKernel fun n n' => W.softEnergy σ (d • n) (d' • n') where
  isBdd :=
    have ⟨_, hi, h⟩ := W.exists_softProduct_le hσ
    .mul (.const _) ⟨by fun_prop, _, fun _ =>
      (norm_hat_le _ _).trans (integral_mono (W.integrable_softProduct hσ _ _).norm hi (h _ _))⟩
  map U _ _ _ := by simp only [← U.map_smul, softEnergy_map]
  neg _ _ _ := by
    --> ⊢ W.softEnergy σ (d • -x✝²) (d' • -x✝¹) x✝ = (starRingEnd ℂ) (W.softEnergy σ (d • x✝²) (d' • x✝¹) x✝)
    rw [← W.softEnergy_map σ (.neg ℝ)]
    --> ⊢ W.softEnergy σ ((LinearIsometryEquiv.neg ℝ) (d • -x✝²)) ((LinearIsometryEquiv.neg ℝ) (d' • -x✝¹)) ((LinearIsometryEquiv.neg ℝ) x✝) = …
    simp only [softEnergy, kernelOf, softProduct, map_mul, map_sub, map_one, conj_hat, conj_charge,
      conj_tips, Complex.conj_ofReal, LinearIsometryEquiv.coe_neg, smul_neg, neg_neg]

theorem bdd_tips (hχ : IsBdd χ) : Charge.Bdd fun n q => χ q * W.tips (d • n) q :=
  (hχ.comp Prod.snd).mul ⟨Continuous.measurable (by fun_prop),
    W.isConfined_tips.bounded.imp fun _ h _ => h _ _⟩

/-- The correlation `f` as the tips of the first dipole see it. We reverse that dipole for the
second tip, and then exchange the two dipoles. -/
noncomputable def atTips (f : Space × Space → Space → ℂ) (p : Space × Space) (r : Space) : ℂ :=
  conj (W.kernel (d • Dir.up)) * f (p.2, p.1) (-r + -((d / 2) • p.2)) +
    W.kernel (d • Dir.up) * f (-p.2, p.1) (-r + -((d / 2) • p.2))

/-- The tips act as one point charge on a shifted correlation. -/
theorem coupling_tips (hχ : IsBdd χ) (h' : ρ'.Bdd) (hf : IsFamily f) :
    IsFamily (W.atTips d f) ∧
    coupling (fun n q => χ q * W.tips (d • n) q) ρ' f =
      coupling ρ' (fun _ => χ) (W.atTips d f) := by
  have h₀ : Charge.Bdd fun _ => χ := hχ.comp Prod.snd
  --> h₀ : Charge.Bdd fun x => χ
  have shifted {f : Space × Space → Space → ℂ} (hf : IsFamily f) (w : ℂ) :=
    (isFamily_shift hf fun p => -((d / 2) • p.1)).mul (.const w)
  --> shifted : ∀ {f : Space × Space → Space → ℂ}, IsFamily f → ∀ (w : ℂ), IsFamily fun x r => w * f x (r + -((d / 2) • x.1))
  have h₁ := shifted hf (conj (W.kernel (d • Dir.up)))
  --> h₁ : IsFamily fun x r => (starRingEnd ℂ) (W.kernel (d • ↑Dir.up)) * f x (r + -((d / 2) • x.1))
  have h₂ := shifted (hf.comp fun p : Space × Space => (-p.1, p.2)) (W.kernel (d • Dir.up))
  --> h₂ : IsFamily fun x r => W.kernel (d • ↑Dir.up) * f (-x.1, x.2) (r + -((d / 2) • x.1))
  have both := (h₁.add h₂).comp Prod.swap
  --> both : IsFamily fun z r => (starRingEnd ℂ) (W.kernel (d • ↑Dir.up)) * f z.swap (r + -((d / 2) • z.swap.1)) + W.kernel (d • ↑Dir.up) * f (-z.swap.1, z.swap.2) (r + -((d / 2) • z.swap.1))
  refine ⟨⟨both.isBdd.comp fun p : (Space × Space) × Space => (p.1, -p.2),
    both.integral_le.imp
      fun _ h p => ⟨(h p).1.comp_neg, (integral_neg_eq_self _ _).trans_le (h p).2⟩⟩, ?_⟩
  --> ⊢ coupling (fun n q => χ q * W.tips (d • n) q) ρ' f = coupling ρ' (fun x => χ) (W.atTips d f)
  have h₃ := h₂.comp fun p : Space × Space => (-p.1, p.2)
  --> h₃ : IsFamily fun z r => W.kernel (d • ↑Dir.up) * f (-(-z.1, z.2).1, (-z.1, z.2).2) (r + -((d / 2) • (-z.1, z.2).1))
  refine .trans ?_ ((coupling_add h₀ h' h₁ h₂).symm.trans coupling_swap)
  --> ⊢ … = (coupling (fun x => χ) ρ' fun x r => (starRingEnd ℂ) (W.kernel (d • ↑Dir.up)) * f x (r + -((d / 2) • x.1))) + coupling (fun x => χ) ρ' fun x r => W.kernel (d • ↑Dir.up) * f (-x.1, x.2) (r + -((d / 2) • x.1))
  rw [coupling_eq_iterated h₀ h' h₂, ← integral_dir_comp (.neg ℝ) fun n =>
    ∫ n', interaction (fun q => χ q * ρ' n' (-q)) (fun r => _ * f (-n, n') (r + -((d / 2) • n))) ∂𝕊]
  --> ⊢ … = … + ∫ (n : Dir), ∫ (n' : Dir), interaction (fun q => χ q * ρ' (↑n') (-q)) fun r => W.kernel (d • ↑Dir.up) * f (-(LinearIsometryEquiv.neg ℝ) ↑n, ↑n') (r + -((d / 2) • (LinearIsometryEquiv.neg ℝ) ↑n)) ∂𝕊 ∂𝕊
  refine .trans ?_ ((coupling_add h₀ h' h₁ h₃).trans (congrArg _ (coupling_eq_iterated h₀ h' h₃)))
  --> ⊢ … = coupling (fun x => χ) ρ' fun p r => … * f p (r + -((d / 2) • p.1)) + W.kernel (d • ↑Dir.up) * f (-(-p.1, p.2).1, (-p.1, p.2).2) (r + -((d / 2) • (-p.1, p.2).1))
  refine integral_congr_ae
    (.of_forall fun p => congrArg _ (integral_congr_ae (.of_forall fun q => ?_)))
  --> p : Dir × Dir;  q : Space
  --> ⊢ ↑(coulombHat q) * (fun q => (fun n q => χ q * W.tips (d • n) q) (↑p.1) q * ρ' (↑p.2) (-q)) q * hat (f (↑p.1, ↑p.2)) q = ↑(coulombHat q) * (fun q => (fun x => χ) (↑p.1) q * ρ' (↑p.2) (-q)) q * hat ((fun p r => …) (↑p.1, ↑p.2)) q
  dsimp only
  --> ⊢ ↑(coulombHat q) * (χ q * W.tips (d • ↑p.1) q * ρ' (↑p.2) (-q)) * hat (f (↑p.1, ↑p.2)) q = ↑(coulombHat q) * (χ q * ρ' (↑p.2) (-q)) * hat (fun r => … * f (↑p.1, ↑p.2) (r + -((d / 2) • ↑p.1)) + W.kernel (d • ↑Dir.up) * f (- -↑p.1, ↑p.2) (r + -((d / 2) • -↑p.1))) q
  rw [hat_add (h₁.integrable (p.1, p.2)) (h₃.integrable (p.1, p.2))]
  --> ⊢ … = … * (hat (fun r => … * f (↑p.1, ↑p.2) (r + -((d / 2) • (↑p.1, ↑p.2).1))) q + hat (fun r => W.kernel (d • ↑Dir.up) * f (-(-(↑p.1, ↑p.2).1, (↑p.1, ↑p.2).2).1, (-(↑p.1, ↑p.2).1, (↑p.1, ↑p.2).2).2) (r + -((d / 2) • (-(↑p.1, ↑p.2).1, (↑p.1, ↑p.2).2).1))) q)
  simp only [hat_const_mul, hat_comp_add, tips, W.kernel_smul d p.1, neg_neg, smul_neg, smul_smul,
    inv_mul_eq_div]
  --> ⊢ ↑(coulombHat q) * (χ q * (… * fourierWave q ((d / 2) • ↑p.1) + W.kernel (d • ↑Dir.up) * fourierWave q (-((d / 2) • ↑p.1))) * ρ' (↑p.2) (-q)) * hat (f (↑p.1, ↑p.2)) q = ↑(coulombHat q) * (χ q * ρ' (↑p.2) (-q)) * ((starRingEnd ℂ) (W.kernel (d • ↑Dir.up)) * (fourierWave q ((d / 2) • ↑p.1) * hat (f (↑p.1, ↑p.2)) q) + W.kernel (d • ↑Dir.up) * (fourierWave q (-((d / 2) • ↑p.1)) * hat (f (↑p.1, ↑p.2)) q))
  ring

/-- The hard cores of the four pairs of tips. -/
theorem coupling_hardCore (hσ : 0 < σ) (h : IsCorrelation Γ) (hs : IsSymmetric Γ) :
    letI F (s) := 2 * hardCore σ s * ∫ n', ∫ m, endTerm W Γ d d' s n' m ∂𝕊 ∂𝕊
    HasLengths F ∧ (coupling (fun n q => (1 - gaussian (σ ^ 2 / 4) q) * W.tips (d • n) q)
      (fun n q => 1 * W.tips (d' • n) q) (onShells Γ d d')).re = overLengths F := by
  -- We shift the correlation to the tips of each dipole in turn. Then two unit charges remain.
  obtain ⟨h₁, e₁⟩ :=
    W.coupling_tips d (isBdd_hardWaves σ) (W.bdd_tips d' (.const 1)) (h.shells d d')
  --> h₁ : IsFamily (W.atTips d (onShells Γ d d'))
  --> e₁ : coupling (fun n q => (1 - ↑(gaussian (σ ^ 2 / 4) q)) * W.tips (d • n) q) (fun n q => 1 * W.tips (d' • n) q) (onShells Γ d d') = coupling (fun n q => 1 * W.tips (d' • n) q) (fun x q => 1 - ↑(gaussian (σ ^ 2 / 4) q)) (W.atTips d (onShells Γ d d'))
  obtain ⟨hf, e₂⟩ := W.coupling_tips d' (.const 1) (ρ' := fun _ q => 1 - gaussian (σ ^ 2 / 4) q)
    ((isBdd_hardWaves σ).comp Prod.snd) h₁
  --> hf : IsFamily (W.atTips d' (W.atTips d (onShells Γ d d')))
  --> e₂ : coupling (fun n q => 1 * W.tips (d' • n) q) (fun x q => 1 - ↑(gaussian (σ ^ 2 / 4) q)) (W.atTips d (onShells Γ d d')) = coupling (fun x q => 1 - ↑(gaussian (σ ^ 2 / 4) q)) (fun x x_1 => 1) (W.atTips d' (W.atTips d (onShells Γ d d')))
  have keeps {f} (d) (h : IsIsotropic f) : IsIsotropic (W.atTips d f) := fun U n n' r => by
    --> h₁ : IsFamily (W.atTips d✝ (onShells Γ d✝ d'))
    --> e₁ : coupling (fun n q => (1 - ↑(gaussian (σ ^ 2 / 4) q)) * W.tips (d✝ • n) q) (fun n q => 1 * W.tips (d' • n) q) (onShells Γ d✝ d') = coupling (fun n q => 1 * W.tips (d' • n) q) … (W.atTips d✝ (onShells Γ d✝ d'))
    --> hf : IsFamily (W.atTips d' (W.atTips d✝ (onShells Γ d✝ d')))
    --> e₂ : coupling (fun n q => 1 * W.tips (d' • n) q) … (W.atTips d✝ (onShells Γ d✝ d')) = coupling … (fun x x_1 => 1) (W.atTips d' (W.atTips d✝ (onShells Γ d✝ d')))
    --> f : Space × Space → Space → ℂ;  h : IsIsotropic f;  U : Space ≃ₗᵢ[ℝ] Space;  n n' r : Space
    --> ⊢ W.atTips d f (U n, U n') (U r) = W.atTips d f (n, n') r
    simp only [atTips, ← U.map_smul, ← map_neg U, ← U.map_add, h U]
  have iso := keeps d' (keeps d (hs.isotropic d d'))
  --> iso : IsIsotropic (W.atTips d' (W.atTips d (onShells Γ d d')))
  rw [e₁, e₂]
  --> ⊢ … ∧ (coupling (fun x q => 1 - ↑(gaussian (σ ^ 2 / 4) q)) (fun x x_1 => 1) (W.atTips d' (W.atTips d (onShells Γ d d')))).re = …
  simp only [coupling, mul_one, fun p =>
    (interaction_hardCore hσ (hf.integrable p) fun r => hf.isBdd.bounded.choose_spec (p, r)).2]
  --> ⊢ … ∧ (∫ (p : Dir × Dir), ∫ (r : Space), ↑(hardCore σ ‖r‖) * W.atTips d' (W.atTips d (onShells Γ d d')) (↑p.1, ↑p.2) r ∂𝕊.prod 𝕊).re = …
  refine iso.integral_eq hf (by unfold hardCore; /-> ⊢ Measurable fun s => (1 - Numerics.erf (s / σ)) / s -/ fun_prop)
    (fun h hb => (interaction_hardCore hσ h hb).1) fun s => ?_
  --> s : ℝ
  --> ⊢ hardCore σ s * (∫ (n : Dir), ∫ (n' : Dir), W.atTips d' (W.atTips d (onShells Γ d d')) (↑n, ↑n') (s • ↑Dir.up) ∂𝕊 ∂𝕊).re = …
  rw [iso.mean_turn hf, mul_comm 2, mul_assoc,
    re_mean_dirs (hf.isBdd.comp fun p : Dir × Dir => ((Dir.up.1, p.1.1), s • p.2.1))]
  --> ⊢ hardCore σ s * ∫ (n : Dir), ∫ (n' : Dir), (W.atTips d' (W.atTips d (onShells Γ d d')) (↑Dir.up, ↑n) (s • ↑n')).re ∂𝕊 ∂𝕊 = hardCore σ s * (2 * …)
  simp only [← integral_const_mul (2 : ℝ)]
  --> ⊢ … = hardCore σ s * ∫ (a : Dir), ∫ (a_1 : Dir), 2 * endTerm W Γ d d' s ↑a ↑a_1 ∂𝕊 ∂𝕊
  refine congrArg _
    (integral_congr_ae (.of_forall fun n' => integral_congr_ae (.of_forall fun m => ?_)))
  -- Two of the pairs are the conjugates of the others.
  --> n' m : Dir
  --> ⊢ (fun n'_1 => (W.atTips d' (W.atTips d (onShells Γ d d')) (↑Dir.up, ↑n') (s • ↑n'_1)).re) m = (fun a => 2 * endTerm W Γ d d' s ↑n' ↑a) m
  have reverse (n) := hs.onShells_neg d d' Dir.up (-n)
  --> reverse : ∀ (n r : Space), onShells Γ d d' (-↑Dir.up, - -n) r = (starRingEnd ℂ) (onShells Γ d d' (↑Dir.up, -n) r)
  simp only [neg_neg] at reverse
  --> reverse : ∀ (n r : Space), onShells Γ d d' (-↑Dir.up, n) r = (starRingEnd ℂ) (onShells Γ d d' (↑Dir.up, -n) r)
  simp only [atTips, endTerm, reverse, neg_add, neg_neg, sub_eq_add_neg,
    add_right_comm _ ((d' / 2) • n'.1)]
  simp only [Complex.add_re, Complex.add_im, Complex.mul_re, Complex.mul_im, Complex.conj_re,
    Complex.conj_im]
  ring

/-- **Ewald's identity.** The first term is the integral of a bounded energy, and the second
converges by `coupling_hardCore`. -/
theorem pairEnergy_eq (hσ : 0 < σ) (h : IsCorrelation Γ) (hs : IsSymmetric Γ) :
    W.pairEnergy Γ d d' =
      (inSpace (fun n n' => W.softEnergy σ (d • n) (d' • n')) (onShells Γ d d')).re +
        overLengths fun s => 2 * hardCore σ s * ∫ n', ∫ m, endTerm W Γ d d' s n' m ∂𝕊 ∂𝕊 := by
  have hf := h.shells d d'
  --> hf : IsFamily (onShells Γ d d')
  have t := W.bdd_tips d (isBdd_hardWaves σ)
  --> t : Charge.Bdd fun n q => (1 - ↑(gaussian (σ ^ 2 / 4) q)) * W.tips (d • n) q
  have t' := W.bdd_tips d' (.const 1)
  --> t' : Charge.Bdd fun n q => 1 * W.tips (d' • n) q
  have whole := integrable_coupling (W.bdd_ofLength d) (W.bdd_ofLength d') hf
  --> whole : Integrable (fun p => ↑(coulombHat p.2) * (W.ofLength d (↑p.1.1) p.2 * W.ofLength d' (↑p.1.2) (-p.2)) * hat (onShells Γ d d' (↑p.1.1, ↑p.1.2)) p.2) ((𝕊.prod 𝕊).prod volume)
  have hard := integrable_coupling t t' hf
  --> hard : Integrable (fun p => ↑(coulombHat p.2) * ((1 - ↑(gaussian (σ ^ 2 / 4) p.2)) * W.tips (d • ↑p.1.1) p.2 * (1 * W.tips (d' • ↑p.1.2) (-p.2))) * hat (onShells Γ d d' (↑p.1.1, ↑p.1.2)) p.2) ((𝕊.prod 𝕊).prod volume)
  rw [inSpace, ← (W.coupling_hardCore d d' hσ h hs).2, ← sub_eq_iff_eq_add, pairEnergy,
    ← Complex.sub_re, coupling_eq t t' hf, coupling_eq (W.bdd_ofLength d) (W.bdd_ofLength d') hf,
    ← mul_sub, ← integral_sub whole hard, integral_prod _ (whole.sub' hard), ← integral_const_mul]
  congr! 3 with p
  --> x✝ : Dir × Dir  ⊢ (long)
  refine .trans (congrArg _ (integral_congr_ae (.of_forall fun q => ?_)))
    (interaction_eq_integral (W.integrable_softProduct hσ _ _) (hf.integrable _))
  --> q : Space  ⊢ (long)
  simp only [softProduct, ofLength]
  ring

end Move

end Jellium.Sharp

end Jellium.Upper.Sharp.Charge.Ewald

section Jellium.Upper.Sharp.Charge.Soft

/-!
# The soft energy as a finite sum

If we blur the tips further, the energy of two dipoles needs few wave numbers. The area of each
sphere cancels the pole of the Coulomb potential, so the midpoint rule converges exponentially. What
the blur removes is a sum over the four pairs of tips.

The main statements are `softEnergy_eq_add` and `HasEnvelopes.norm_softEnergy_sub_le`.
-/

open MeasureTheory Real Finset Numerics Jellium.Math Jellium.Kick Jellium.Dipoles
open scoped Shortcuts ComplexConjugate RealInnerProductSpace

noncomputable section

namespace Jellium.Sharp

variable {σ σ' κ a H : ℝ}

@[fun_prop]
theorem continuous_move_blurred (σ : ℝ) : Continuous (move_blurred σ) := by
  unfold move_blurred boys; fun_prop

/-- Boys's function of order 0 gives the error function, without a division at the origin. -/
theorem move_blurred_sq {s : ℝ} (hs : s ≠ 0) : move_blurred σ (s ^ 2) = erf (s / σ) / s := by
  have e := intervalIntegral.mul_integral_comp_mul_left (a := 0) (b := 1) (c := s / σ)
    (f := fun t => exp (-t ^ 2))
  --> e : s / σ * ∫ (x : ℝ) in 0..1, rexp (-(s / σ * x) ^ 2) = ∫ (x : ℝ) in s / σ * 0..s / σ * 1, rexp (-x ^ 2)
  simp only [mul_zero, mul_one, mul_pow, div_pow] at e
  --> e : s / σ * ∫ (x : ℝ) in 0..1, rexp (-(s ^ 2 / σ ^ 2 * x ^ 2)) = ∫ (x : ℝ) in 0..s / σ, rexp (-x ^ 2)
  simp only [move_blurred, boys, erf, ← e, mul_zero, pow_zero, one_mul, neg_mul]
  --> ⊢ 2 / (√π * σ) * ∫ (t : ℝ) in 0..1, rexp (-(s ^ 2 / σ ^ 2 * t ^ 2)) = 2 / √π * (s / σ * ∫ (x : ℝ) in 0..1, rexp (-(s ^ 2 / σ ^ 2 * x ^ 2))) / s
  field_simp

/-- The potential of a Gaussian charge, at any point including its centre. -/
theorem kernelOf_blurred (hσ : 0 < σ) (r : Space) :
    kernelOf (fun q => (coulombHat q * gaussian (σ ^ 2 / 4) q : ℝ)) r = move_blurred σ (‖r‖ ^ 2) :=
  congrFun
    (Continuous.ext_on (g := fun r => (move_blurred σ (‖r‖ ^ 2) : ℂ)) (dense_compl_singleton 0)
      ((continuous_hat
        (integrable_coulombHat_gaussian (b := σ ^ 2 / 4) (by positivity)).ofReal).const_mul _)
      (by fun_prop) fun r hr => (kernelOf_coulombHat_gaussian hσ hr).trans
        (by rw [← move_blurred_sq (norm_ne_zero_iff.2 hr)])) r

/-- An isotropic charge depends only on the wave number and on one cosine. -/
theorem eq_profile_of_map {ρ : Charge} (h : ∀ (U : Space ≃ₗᵢ[ℝ] Space) x q, ρ (U x) (U q) = ρ x q)
    (n ω : Dir) (d k : ℝ) : ρ (d • n) (k • ω) = Charge.profile (fun n => ρ (d • n)) k ⟪ω.1, n⟫ := by
  obtain ⟨U, h₁, h₂⟩ := exists_isometry_pair (ω.norm.trans Dir.up.norm.symm)
    (n.norm.trans (norm_direction (abs_le.1 ((n.abs_inner_le ω).trans ω.norm.le)) 0).symm)
    (inner_up_direction _ _).symm
  --> U : Space ≃ₗᵢ[ℝ] Space;  h₁ : U ↑ω = ↑Dir.up;  h₂ : U ↑n = direction ⟪↑ω, ↑n⟫ 0
  rw [← h U, U.map_smul, U.map_smul, h₁, h₂, Charge.profile]

namespace Move

variable (W : Move) (x x' r : Space)

/-- The energy of the tips of two dipoles, for a potential `φ` of the squared distance. -/
def tipEnergy (φ : ℝ → ℝ) : ℂ :=
  let felt (y : Space) :=
    conj (W.kernel x') * φ (‖y - (2⁻¹ : ℝ) • x'‖ ^ 2) + W.kernel x' * φ (‖y + (2⁻¹ : ℝ) • x'‖ ^ 2)
  conj (W.kernel x) * felt (r + (2⁻¹ : ℝ) • x) + W.kernel x * felt (r - (2⁻¹ : ℝ) • x)

/-- What the wave number `k` contributes to the soft energy, apart from the factor `2 / π`. -/
def softWave (σ : ℝ) (x x' r : Space) (k : ℝ) : ℂ :=
  ∫ ω, fourierWave r (k • ω) * W.softProduct σ x x' (k • ω) ∂𝕊

/-- The soft product, in terms of the profiles whose partial waves the checker knows. -/
theorem softProduct_smul (σ d d' k : ℝ) (n n' ω : Dir) :
    W.softProduct σ (d • n) (d' • n') (k • ω) =
      (W.cloudAt d k ⟪ω.1, n⟫ + exp (-(σ ^ 2 / 4) * k ^ 2) * W.tipsAt d k ⟪ω.1, n⟫) *
          W.tipsAt d' k (-⟪ω.1, n'⟫) +
        (W.cloudAt d k ⟪ω.1, n⟫ + W.tipsAt d k ⟪ω.1, n⟫) * W.cloudAt d' k (-⟪ω.1, n'⟫) := by
  rw [softProduct_eq, ← smul_neg, ← inner_neg_left, ← coe_neg_sphere]
  --> ⊢ (W.cloud (d • ↑n) (k • ↑ω) + ↑(gaussian (σ ^ 2 / 4) (k • ↑ω)) * W.tips (d • ↑n) (k • ↑ω)) * W.tips (d' • ↑n') (k • ↑(-ω)) + W.cloud (d' • ↑n') (k • ↑(-ω)) * W.charge (d • ↑n) (k • ↑ω) = … * W.tipsAt d' k ⟪↑(-ω), ↑n'⟫ + … * W.cloudAt d' k ⟪↑(-ω), ↑n'⟫
  simp only [charge_eq, eq_profile_of_map W.tips_map, eq_profile_of_map W.cloud_map, tipsAt,
    cloudAt, gaussian, Dir.norm_smul, sq_abs]
  ring

/-- Changing the blur changes only the energy of the tips. -/
theorem softEnergy_eq_add (hσ : 0 < σ) (hσ' : 0 < σ') : W.softEnergy σ x x' r =
    W.softEnergy σ' x x' r + W.tipEnergy x x' r fun t => move_blurred σ t - move_blurred σ' t := by
  -- We keep track of integrability while we add transforms.
  let P (f : Space → ℂ) (z : ℂ) := Integrable f ∧ kernelOf f r = z
  have add {f g z w} (a b : ℂ) (hf : P f z) (hg : P g w) :
      P (fun q => a * f q + b * g q) (a * z + b * w) :=
    ⟨(hf.1.const_mul a).add (hg.1.const_mul b), by
      --> f g : Space → ℂ;  z w a b : ℂ;  hf : P f z;  hg : P g w
      --> ⊢ kernelOf (fun q => a * f q + b * g q) r = a * z + b * w
      simp only [← hf.2, ← hg.2, kernelOf, hat_add (hf.1.const_mul a) (hg.1.const_mul b),
        hat_const_mul]
      --> ⊢ ↑((2 * π) ^ 3)⁻¹ * (a * hat f r + b * hat g r) = a * (↑((2 * π) ^ 3)⁻¹ * hat f r) + b * (↑((2 * π) ^ 3)⁻¹ * hat g r)
      ring⟩
  have one {σ} (hσ : 0 < σ) (y) :
      P (fun q => fourierWave y q * (coulombHat q * gaussian (σ ^ 2 / 4) q : ℝ))
        (move_blurred σ (‖r + y‖ ^ 2)) :=
    ⟨integrable_fourierWave_mul (integrable_coulombHat_gaussian (by positivity)).ofReal, by
      --> hσ✝ : 0 < σ✝;  y : Space
      --> ⊢ kernelOf (fun q => fourierWave y q * ↑(coulombHat q * gaussian (σ ^ 2 / 4) q)) r = ↑(move_blurred σ (‖r + y‖ ^ 2))
      simp only [← kernelOf_blurred hσ, kernelOf, hat, fourierWave_comm (r + y), fourierWave_add,
        fourierWave_comm _ r, fourierWave_comm _ y, mul_assoc]⟩
  have pair (y) := add 1 (-1) (one hσ y) (one hσ' y)
  --> pair : ∀ (y : Space), P (fun q => 1 * (fourierWave y q * ↑(coulombHat q * gaussian (σ ^ 2 / 4) q)) + -1 * (fourierWave y q * ↑(coulombHat q * gaussian (σ' ^ 2 / 4) q))) (1 * ↑(move_blurred σ (‖r + y‖ ^ 2)) + -1 * ↑(move_blurred σ' (‖r + y‖ ^ 2)))
  have felt (y) := add (conj (W.kernel x')) (W.kernel x') (pair (y + -((2⁻¹ : ℝ) • x')))
    (pair (y + (2⁻¹ : ℝ) • x'))
  refine (congrArg (kernelOf · r) (funext fun q => ?_)).trans
    ((add 1 1 ⟨W.integrable_softProduct hσ' x x', rfl⟩ (add (conj (W.kernel x)) (W.kernel x)
      (felt ((2⁻¹ : ℝ) • x)) (felt (-((2⁻¹ : ℝ) • x))))).2.trans ?_)
  --> q : Space  ⊢ (long)
  · simp only [softProduct, tips, fourierWave_comm _ q, fourierWave_add, fourierWave_neg,
      neg_neg, Complex.ofReal_mul]
    ring
  · simp only [tipEnergy, softEnergy, sub_eq_add_neg, add_assoc, one_mul, neg_mul,
      Complex.ofReal_add, Complex.ofReal_neg]

/-- The soft energy in polar coordinates. -/
theorem softEnergy_eq_integral (hσ : 0 < σ) :
    W.softEnergy σ x x' r = (2 / π : ℝ) * ∫ k in .Ioi 0, W.softWave σ x x' r k := by
  rw [softEnergy, kernelOf, hat,
    (integral_polar (integrable_fourierWave_mul (W.integrable_softProduct hσ x x'))).2]
  --> ⊢ ↑((2 * π) ^ 3)⁻¹ * (4 * π) • ∫ (r_1 : ℝ) in Set.Ioi 0, r_1 ^ 2 • ∫ (n : Dir), fourierWave r (r_1 • ↑n) * (↑(coulombHat (r_1 • ↑n)) * W.softProduct σ x x' (r_1 • ↑n)) ∂𝕊 = …
  simp only [softWave, Complex.real_smul, ← integral_const_mul, coulombHat, Dir.norm_smul, sq_abs]
  --> ⊢ ∫ (a : ℝ) in Set.Ioi 0, ∫ (a_1 : Dir), ↑((2 * π) ^ 3)⁻¹ * (↑(4 * π) * (↑(a ^ 2) * (fourierWave r (a • ↑a_1) * (↑(4 * π / a ^ 2) * W.softProduct σ x x' (a • ↑a_1))))) ∂𝕊 = ∫ (a : ℝ) in Set.Ioi 0, ∫ (a_1 : Dir), ↑(2 / π) * (fourierWave r (a • ↑a_1) * W.softProduct σ x x' (a • ↑a_1)) ∂𝕊
  refine setIntegral_congr_fun measurableSet_Ioi fun k hk => congrArg _ (funext fun ω => ?_)
  --> k : ℝ;  hk : k ∈ Set.Ioi 0;  ω : Dir
  --> ⊢ ↑((2 * π) ^ 3)⁻¹ * (↑(4 * π) * (↑(k ^ 2) * (fourierWave r (k • ↑ω) * (↑(4 * π / k ^ 2) * W.softProduct σ x x' (k • ↑ω))))) = ↑(2 / π) * (fourierWave r (k • ↑ω) * W.softProduct σ x x' (k • ↑ω))
  have := Complex.ofReal_ne_zero.2 (ne_of_gt hk)
  --> this : ↑k ≠ 0
  push_cast; /-> ⊢ ((2 * ↑π) ^ 3)⁻¹ * (4 * ↑π * (↑k ^ 2 * (fourierWave r (k • ↑ω) * (4 * ↑π / ↑k ^ 2 * W.softProduct σ x x' (k • ↑ω))))) = 2 / ↑π * … -/ field

variable {W} in
/-- The soft product has a Gaussian envelope in twice the tube. -/
theorem Envelope.tube_softProduct (h : W.Envelope κ a H) (σ : ℝ) :
    Tube (2 * κ)
      (chargeSize a H ^ 2 * exp (σ ^ 2 / 4 * (2 * κ) ^ 2) * gaussian (min (a / 2) (σ ^ 2 / 4)) ·)
      (W.softProduct σ x x') := by
  obtain ⟨_, _⟩ := h.size_nonneg
  --> left✝ : 0 ≤ kernelSize a H;  right✝ : 0 ≤ kernelSize (2 * a) (H ^ 2)
  rw [funext (W.softProduct_eq σ x x')]
  --> ⊢ Tube (2 * κ) … fun x_1 => (W.cloud x x_1 + ↑(gaussian (σ ^ 2 / 4) x_1) * W.tips x x_1) * W.tips x' (-x_1) + W.cloud x' (-x_1) * W.charge x x_1
  refine ((((h.tube_cloud x).add
    ((tube_gaussian (mul_pos two_pos h.κ_pos) (by positivity)).mul (h.tube_tips x))).mul
    (h.tube_tips x').comp_neg).add
    ((h.tube_cloud x').comp_neg.mul (h.isCharge.tube x))).mono fun q => ?_
  --> q : Space
  --> ⊢ (kernelSize (2 * a) (H ^ 2) * gaussian (a / 2) q + rexp (σ ^ 2 / 4 * (2 * κ) ^ 2) * gaussian (σ ^ 2 / 4) q * (2 * kernelSize a H)) * (2 * kernelSize a H) + kernelSize (2 * a) (H ^ 2) * gaussian (a / 2) (-q) * chargeSize a H ≤ … * gaussian (min (a / 2) (σ ^ 2 / 4)) q
  have wide {b} (hb : min (a / 2) (σ ^ 2 / 4) ≤ b) :
      gaussian b q ≤ gaussian (min (a / 2) (σ ^ 2 / 4)) q := by unfold gaussian; /-> ⊢ rexp (-b * ‖q‖ ^ 2) ≤ rexp (-min (a / 2) (σ ^ 2 / 4) * ‖q‖ ^ 2) -/ gcongr
  have cloud := (wide (min_le_left _ _)).trans (le_mul_of_one_le_left (gaussian_pos _ _).le
    (one_le_exp (x := σ ^ 2 / 4 * (2 * κ) ^ 2) (by positivity)))
  --> cloud : gaussian (a / 2) q ≤ rexp (σ ^ 2 / 4 * (2 * κ) ^ 2) * gaussian (min (a / 2) (σ ^ 2 / 4)) q
  unfold chargeSize
  --> ⊢ … + … * (2 * kernelSize a H + kernelSize (2 * a) (H ^ 2)) ≤ (2 * kernelSize a H + kernelSize (2 * a) (H ^ 2)) ^ 2 * rexp (σ ^ 2 / 4 * (2 * κ) ^ 2) * …
  grw [gaussian_neg, wide (min_le_right _ _), cloud]
  exact le_of_eq (by ring)

end Move

/-- The assertion of `Blur.py`. -/
structure BlurChecks : Prop where
  blur_pos : 0 < move_blur
  step_pos : 0 < move_step
  /-- Beyond the last wave number, the envelope of the clouds falls faster than `exp (-k)`. -/
  clouds : 1 ≤ 2 * (move_rate 1 / 2) * move_band
  /-- The blur of the tips also falls faster than `exp (-k)` there. -/
  tips : 1 ≤ 2 * move_blur_rate * move_band

/-- The midpoint rule for the blurred energy of the dipoles `x` and `x'`, a vector `r` apart. -/
def softSum (x x' r : Space) : ℂ :=
  ∑ j ∈ range move_count,
    (2 / π * move_step : ℝ) * dataMove.softWave move_blur x x' r (midNode move_step j)

/-- The error of the midpoint rule `softSum`, at all distances up to `X`. -/
theorem HasEnvelopes.norm_softEnergy_sub_le (h : HasEnvelopes) (c : BlurChecks) (x x' : Space)
    {r : Space} {X : ℝ} (hr : ‖r‖ ≤ X) :
    ‖dataMove.softEnergy move_blur x x' r - softSum x x' r‖ ≤ move_soft_error X := by
  have hκ := mul_pos two_pos h.low.κ_pos
  --> hκ : 0 < 2 * move_tube 0
  have rate : 0 < move_blur_rate := div_pos (pow_pos c.blur_pos 2) four_pos
  -- The integrand is even in the wave number, and has a Gaussian envelope in a strip. That bounds
  -- the aliasing.
  have tube := ((tube_fourierWave hκ r).mono fun _ =>
    exp_le_exp.2 (mul_le_mul_of_nonneg_left hr hκ.le)).mul (h.low.tube_softProduct x x' move_blur)
  --> tube : Tube (2 * move_tube 0) (fun x => rexp (2 * move_tube 0 * X) * (chargeSize (move_rate 0) (move_height 0) ^ 2 * rexp (move_blur ^ 2 / 4 * (2 * move_tube 0) ^ 2) * gaussian (min (move_rate 0 / 2) (move_blur ^ 2 / 4)) x)) fun x_1 => fourierWave r x_1 * dataMove.softProduct move_blur x x' x_1
  have ray := tube.ray
  --> ray : ∀ (ω : Dir), Strip (2 * move_tube 0) (fun z => rexp (2 * move_tube 0 * X) * (chargeSize (move_rate 0) (move_height 0) ^ 2 * rexp (move_blur ^ 2 / 4 * (2 * move_tube 0) ^ 2) * gaussian (min (move_rate 0 / 2) (move_blur ^ 2 / 4)) (z.re • ↑ω))) fun t => fourierWave r (t • ↑ω) * dataMove.softProduct move_blur x x' (t • ↑ω)
  simp only [gaussian, Dir.norm_smul, sq_abs, ← mul_assoc (exp _) (_ * _)] at ray
  --> ray : ∀ (ω : Dir), Strip (2 * move_tube 0) (fun z => rexp (2 * move_tube 0 * X) * (… * …) * rexp (-min (move_rate 0 / 2) (move_blur ^ 2 / 4) * z.re ^ 2)) …
  have rule := (Strip.average (μ := 𝕊) ray fun _ => tube.measurable.comp (by fun_prop)).midpoint_exp
    (f := dataMove.softWave move_blur x x' r) (N := move_count)
    (C := (2 * move_charge_size 0 * move_cloud_beyond move_band +
      move_charge_size 0 ^ 2 * exp (-move_blur_rate * move_band ^ 2)) * exp move_band)
    ((integrable_exp_neg_mul_sq (lt_min (half_pos h.low.rate_pos) rate)).const_mul _)
    (integral_dir_neg_smul fun q => fourierWave r q * dataMove.softProduct move_blur x x' q) one_pos
    c.step_pos fun k (hk : move_band ≤ k) => ?_
  · rw [integral_const_mul, integral_gaussian, one_mul] at rule
    rw [dataMove.softEnergy_eq_integral _ _ _ c.blur_pos, softSum, ← mul_sum, Complex.ofReal_mul,
      mul_assoc, ← mul_sub]
    --> ⊢ ‖↑(2 / π) * ((∫ (k : ℝ) in Set.Ioi 0, dataMove.softWave move_blur x x' r k) - ↑move_step * ∑ i ∈ range move_count, dataMove.softWave move_blur x x' r (midNode move_step i))‖ ≤ move_soft_error X
    exact norm_mul_le_of_le (Complex.norm_of_nonneg (by positivity)).le rule
  -- Beyond the last node, both Gaussians fall faster than `exp (-k)`.
  --> k : ℝ;  hk : move_band ≤ k
  --> ⊢ ‖dataMove.softWave move_blur x x' r k‖ ≤ (2 * move_charge_size 0 * move_cloud_beyond move_band + move_charge_size 0 ^ 2 * rexp (-move_blur_rate * move_band ^ 2)) * rexp move_band * rexp (-(1 * k))
  have fall {b} (hb : 0 < b) (h : 1 ≤ 2 * b * move_band) :
      exp (-b * k ^ 2) ≤ exp (-b * move_band ^ 2) * (exp move_band * exp (-(1 * k))) := by
    simp only [← exp_add, exp_le_exp]; /-> ⊢ -b * k ^ 2 ≤ -b * move_band ^ 2 + (move_band + -(1 * k)) -/ nlinarith [sq_nonneg (k - move_band)]
  have cloud (x) {q} (hq : ‖q‖ = |k|) := (h.norm_cloud_le x hq.ge).trans
    (mul_le_mul_of_nonneg_left (fall (half_pos h.steep.rate_pos) c.clouds) h.steep.size_nonneg.2)
  --> cloud : ∀ (x : Space) {q : Space}, ‖q‖ = |k| → ‖dataMove.cloud x q‖ ≤ move_cloud_size 1 * (rexp (-(move_rate 1 / 2) * move_band ^ 2) * (rexp move_band * rexp (-(1 * k))))
  have tips (x q) : ‖dataMove.tips x q‖ ≤ move_charge_size 0 :=
    le_add_of_le_of_nonneg ((h.low.tube_tips x).norm_le q) h.low.size_nonneg.2
  refine (norm_integral_le_of_norm_le_const (.of_forall fun ω => ?_)).trans_eq
    (by rw [probReal_univ, mul_one])
  --> ω : Dir  ⊢ ‖fourierWave r (k • ↑ω) * dataMove.softProduct move_blur x x' (k • ↑ω)‖ ≤ …
  rw [norm_mul, norm_fourierWave, one_mul, Move.softProduct_eq]
  --> ⊢ ‖(dataMove.cloud x (k • ↑ω) + ↑(gaussian (move_blur ^ 2 / 4) (k • ↑ω)) * dataMove.tips x (k • ↑ω)) * dataMove.tips x' (-(k • ↑ω)) + dataMove.cloud x' (-(k • ↑ω)) * dataMove.charge x (k • ↑ω)‖ ≤ …
  refine (norm_add_le_of_le
    (norm_mul_le_of_le (norm_add_le_of_le (cloud x (ω.norm_smul k))
      (norm_mul_le_of_le (le_of_eq_of_le ?_ (fall rate c.tips)) (tips _ _))) (tips _ _))
    (norm_mul_le_of_le (r₂ := move_charge_size 0) (cloud x' ((norm_neg _).trans (ω.norm_smul k)))
      ((h.low.isCharge.tube x).norm_le _))).trans_eq (by unfold move_cloud_beyond; ring)
  --> ⊢ ‖↑(gaussian (move_blur ^ 2 / 4) (k • ↑ω))‖ = rexp (-move_blur_rate * k ^ 2)
  rw [norm_gaussian, gaussian, Dir.norm_smul, sq_abs]
  --> ⊢ rexp (-(move_blur ^ 2 / 4) * k ^ 2) = rexp (-move_blur_rate * k ^ 2)
  rfl

end Jellium.Sharp

end

end Jellium.Upper.Sharp.Charge.Soft

section Jellium.Upper.Sharp.Charge.Swing

/-!
# The imaginary part of the move's phase

At complex momenta, `|exp (i θ)|` grows like `exp |Im θ|`. The Gaussian bound on a Laguerre series
is too crude to be put in an exponent. So we take this one number from the charts of the folder
`Strip`, which enclose a radial function on a mesh of complex lengths.
-/

open Numerics

namespace Jellium.Sharp

/-- The assertion of `Swings.py`. -/
structure SwingChecks : Prop where
  charts : ∀ e < move_envelopes, move_chart e < strip_charts ∧
    strip_chart_function (move_chart e) = 3 ∧ move_tube e ≤ strip_chart_height (move_chart e) ∧
    strip_beyond (move_chart e) 2 0 ≤ move_swing e

/-- The charts supply what the envelopes still lack. -/
theorem EnvelopeChecks.hasEnvelopes (h : EnvelopeChecks) (c : ChartChecks) (s : SwingChecks) :
    HasEnvelopes where
  toEnvelopeChecks := h
  swing e he _ _ _ ht hy :=
    let ⟨chart, phase, tube, swing⟩ := s.charts e he
    (c.phase_le chart phase ht (hy.trans tube)).2.1.trans swing

end Jellium.Sharp

end Jellium.Upper.Sharp.Charge.Swing

/-!
----------------------------------------------------------------------------------------------------
# Chapter 9. Finitely many lengths

A fine midpoint rule leaves finitely many lengths of a dipole.

* `Lengths.Kernel`: The kernel of the move at complex points
* `Lengths.Moduli`: Majorants of the kernel and of the clouds
* `Lengths.Rule`: The rule for one length
* `Lengths.Charges`: The charge of a complex dipole, in space
* `Lengths.Spread`: A Gaussian and its differences, at complex points
* `Lengths.Crude`: Crude bounds on the density matrix, over all positions of the real dipole
* `Lengths.Gaps`: Means of the size of the density matrix
* `Lengths.Response`: The density of the electrons near a complex dipole
* `Quadrature.Means`: Means over compact sets
* `Lengths.Felt`: The density matrix, smoothed by a Gaussian
* `Lengths.Bands`: The rule for one Gaussian of the Coulomb potential
* `Lengths.Waves`: The Gaussian potentials for real lengths
* `Lengths.Main`: The rule for both lengths
-/

section Jellium.Upper.Sharp.Lengths.Kernel

/-!
# The kernel of the move at complex points

The smooth part `w` of the kernel is entire, and falls exponentially in real directions. It depends
only on the complex length, through an integral over the modulus of the momentum.

The move multiplies each plane wave by `exp (i θ)`, so its kernel is `δ + w`, where `w` is the
Fourier transform of `exp (i θ) - 1`. An `Envelope` is a Gaussian bound on that difference in a
tube.

## Main statements

* `norm_complexKernel_le`: the exponential bound.
* `complexKernel_radial`: the radial integral.
-/

open MeasureTheory Real Jellium.Math Jellium.Kick Jellium.Growth Jellium.Dipoles
open Complex (I)
open scoped Shortcuts ComplexConjugate

noncomputable section

namespace Jellium.Sharp

/-- A Gaussian lies below any exponential. -/
theorem linear_sub_sq_le {a : ℝ} (ha : 0 < a) (b x : ℝ) : b * x - a * x ^ 2 ≤ b ^ 2 / (4 * a) := by
  rw [le_div_iff₀ (by positivity)]; linarith [sq_nonneg (2 * a * x - b)]

theorem integrable_exp_neg_norm {κ : ℝ} (h : 0 < κ) :
    Integrable fun x : Space => exp (-(κ * ‖x‖)) := by
  rw [integrable_fun_norm_addHaar volume (f := fun r => exp (-(κ * r)))]
  --> ⊢ IntegrableOn (fun y => y ^ (Module.finrank ℝ Space - 1) • rexp (-(κ * y))) (Set.Ioi 0) volume
  simpa using integrableOn_rpow_mul_exp_neg_mul_rpow (s := 2) (p := 1) (by norm_num) (by simp) h

namespace Move

/-- The kernel at a complex point. -/
def complexKernel (W : Move) (p : ComplexPoint) : ℂ :=
  (((2 * π) ^ 3)⁻¹ : ℝ) * ∫ k, .exp (-(ofSpace k).dot p * I) * (W.symbol k - 1)

/-- What the momenta of modulus `k` add to the kernel at the distance `z`, times `2 π²`. -/
def kernelIntegrand (W : Move) (z k : ℂ) : ℂ := k ^ 2 * (csinc (k * z) * W.symbolSubOne (k ^ 2))

variable {W : Move} {κ a H Y : ℝ} {p : ComplexPoint}

theorem complexKernel_eq (p : ComplexPoint) :
    W.complexKernel p = kernelOf (fun k => exp (inner ℝ k p.im) * (W.symbol k - 1)) p.re := by
  simp only [complexKernel, kernelOf, hat, fourierWave, ← mul_assoc, Complex.ofReal_exp,
    ← Complex.exp_add]
  --> ⊢ ↑((2 * π) ^ 3)⁻¹ * ∫ (k : Space), Complex.exp (-(ofSpace k).dot p * I) * (W.symbol k - 1) = ↑((2 * π) ^ 3)⁻¹ * ∫ (x : Space), Complex.exp (↑(-inner ℝ p.re x) * I + ↑(inner ℝ x p.im)) * (W.symbol x - 1)
  congr! 5
  --> x✝ : Space  ⊢ -(ofSpace x✝).dot p * I = ↑(-inner ℝ p.re x✝) * I + ↑(inner ℝ x✝ p.im)
  simp [ComplexPoint.ofSpace_dot, Complex.ext_iff, real_inner_comm]

@[simp] theorem complexKernel_ofSpace (x : Space) : W.complexKernel (ofSpace x) = W.kernel x := by
  simp [complexKernel_eq, kernel]

namespace Envelope

variable (h : W.Envelope κ a H)
include h

theorem exp_mul_gaussian_le (k : Space) :
    exp (‖k‖ * Y) * (H * gaussian a k) ≤ H * exp (Y ^ 2 / (2 * a)) * gaussian (a / 2) k := by
  rw [mul_left_comm, mul_assoc, gaussian, gaussian, ← exp_add, ← exp_add]
  --> ⊢ H * rexp (‖k‖ * Y + -a * ‖k‖ ^ 2) ≤ H * rexp (Y ^ 2 / (2 * a) + -(a / 2) * ‖k‖ ^ 2)
  exact mul_le_mul_of_nonneg_left
    (exp_le_exp.2 (by linear_combination linear_sub_sq_le (half_pos h.rate_pos) Y ‖k‖))
    h.height_nonneg

/-- The kernel falls at the rate of the tube's width, and grows like a Gaussian in the height
`Y`. -/
theorem norm_complexKernel_le (hp : ‖p.im‖ ≤ Y) :
    ‖W.complexKernel p‖ ≤ kernelSize (a / 2) (H * exp (Y ^ 2 / (2 * a))) * exp (-(κ * ‖p.re‖)) := by
  rw [complexKernel_eq]
  --> ⊢ ‖kernelOf (fun k => ↑(rexp (inner ℝ k p.im)) * (W.symbol k - 1)) p.re‖ ≤ …
  refine norm_kernelOf_le_of_tube
    ⟨Continuous.measurable (by fun_prop), fun k ω => ((Strip.of_entire
      (g := fun z => .exp (inner ℝ k p.im + z * inner ℝ ω.1 p.im)) h.κ_pos (by fun_prop)
      (by simp [inner_add_left, inner_smul_left]) fun z _ => ?_).mul (h.tube.line k ω)).mono
      fun z _ => h.exp_mul_gaussian_le _⟩ (half_pos h.rate_pos) _
  --> k : Space;  ω : Dir;  z : ℂ;  x✝ : |z.im| < κ
  --> ⊢ ‖Complex.exp (↑(inner ℝ k p.im) + z * ↑(inner ℝ (↑ω) p.im))‖ ≤ rexp (‖k + z.re • ↑ω‖ * Y)
  grw [← hp, ← real_inner_le_norm]
  --> ⊢ ‖Complex.exp (↑(inner ℝ k p.im) + z * ↑(inner ℝ (↑ω) p.im))‖ ≤ rexp (inner ℝ (k + z.re • ↑ω) p.im)
  simp [Complex.norm_exp, inner_add_left, inner_smul_left]

/-- Waves of exponential type may be weighted with the symbol. -/
theorem isEntireField_mul {F : ComplexPoint → Space → ℂ} (hc : ∀ p, Continuous (F p))
    (hd : ∀ k, Differentiable ℂ (F · k)) (le : ∀ p k, ‖F p k‖ ≤ exp (‖k‖ * ‖p.im‖)) :
    IsEntireField fun p k => F p k * (W.symbol k - 1) :=
  .of_gaussian (C := fun p => H * exp (‖p.im‖ ^ 2 / (2 * a))) (half_pos h.rate_pos)
    (fun p => (hc p).mul (by fun_prop)) (fun k => (hd k).mul_const _) (by fun_prop)
    fun p k => (norm_mul_le_of_le (le p k) (h.tube.norm_le k)).trans (h.exp_mul_gaussian_le k)

theorem isEntireField_waves :
    IsEntireField fun p k => .exp (-(ofSpace k).dot p * I) * (W.symbol k - 1) :=
  h.isEntireField_mul (by unfold ComplexPoint.dot; fun_prop) (by unfold ComplexPoint.dot; /-> ⊢ ∀ (k : Space), Differentiable ℂ fun x => Complex.exp ((-∑ i, ofSpace k i * x i) * I) -/ fun_prop)
    (by simp [Complex.norm_exp, ComplexPoint.ofSpace_dot, real_inner_le_norm])

theorem differentiable_complexKernel : Differentiable ℂ W.complexKernel :=
  h.isEntireField_waves.differentiable_integral.const_mul _

/-- The kernel about a complex end is integrable. -/
theorem isEntireField_kernel : IsEntireField fun p t => W.complexKernel (ofSpace t - p) := by
  have hd := h.differentiable_complexKernel
  --> hd : Differentiable ℂ W.complexKernel
  obtain ⟨pos, height⟩ := And.intro h.κ_pos h.height_nonneg
  --> pos : 0 < κ;  height : 0 ≤ H
  refine ⟨fun p => (hd.continuous.comp (by fun_prop)).measurable, by fun_prop,
    fun p => kernelSize (a / 2) (H * exp (‖p.im‖ ^ 2 / (2 * a))) * exp (κ * ‖p.re‖), _,
    by unfold kernelSize; fun_prop, integrable_exp_neg_norm pos, ?_⟩
  --> ⊢ (∀ (t : Space), rexp (-(κ * ‖t‖)) ∈ Set.Icc 0 1) ∧ ∀ (x : ComplexPoint) (t : Space), ‖W.complexKernel (ofSpace t - x)‖ ≤ (fun p => kernelSize (a / 2) (H * rexp (‖p.im‖ ^ 2 / (2 * a))) * rexp (κ * ‖p.re‖)) x * rexp (-(κ * ‖t‖))
  refine ⟨fun t => ?_, fun p t => (h.norm_complexKernel_le (Y := ‖p.im‖) (by simp)).trans ?_⟩
  --> t : Space  ⊢ rexp (-(κ * ‖t‖)) ∈ Set.Icc 0 1
  · simp [exp_nonneg, pos]
  --> p : ComplexPoint;  t : Space
  --> ⊢ … * rexp (-(κ * ‖(ofSpace t - p).re‖)) ≤ (fun p => kernelSize (a / 2) (H * rexp (‖p.im‖ ^ 2 / (2 * a))) * rexp (κ * ‖p.re‖)) p * rexp (-(κ * ‖t‖))
  rw [mul_assoc, ← exp_add, ComplexPoint.re_sub, ComplexPoint.re_ofSpace]
  --> ⊢ … * rexp (-(κ * ‖t - p.re‖)) ≤ … * rexp (κ * ‖p.re‖ + -(κ * ‖t‖))
  exact mul_le_mul_of_nonneg_left (exp_le_exp.2 (by linear_combination κ * norm_sub_norm_le t p.re))
    (by unfold kernelSize gaussianMass; /-> ⊢ 0 ≤ H * rexp (‖p.im‖ ^ 2 / (2 * a)) * √(π / (a / 2)) ^ 3 / (2 * π) ^ 3 -/ positivity)

/-- The kernel, by the complex length. -/
theorem complexKernel_radial (p : ComplexPoint) :
    W.complexKernel p = (∫ k : ℝ in .Ioi 0, W.kernelIntegrand p.length k) / (2 * π ^ 2 : ℝ) := by
  have even (z) : csinc (-z) = csinc z := by simp [cbesselRed_neg]
  have field := h.isEntireField_mul (F := fun p k => csinc (‖k‖ * p.length)) (by fun_prop)
    (fun k => ComplexPoint.differentiable_comp_length (φ := fun z => csinc (‖k‖ * z))
      (by fun_prop) (by simp [even]))
    fun p k => by grw [norm_csinc_le, ← p.length_parts.2.2]; /-> k : Space  ⊢ rexp |(↑‖k‖ * p.length).im| ≤ rexp (‖k‖ * |p.length.im|) -/ simp
  --> field : IsEntireField fun p k => csinc (↑‖k‖ * p.length) * (W.symbol k - 1)
  have polar {F : Space → ℂ} {z} (hi : Integrable fun k => F k * (W.symbol k - 1))
      (e : ∀ k > (0 : ℝ), ∫ n, F (k • n) ∂𝕊 = csinc (k * z)) :
      ∫ k, F k * (W.symbol k - 1) = (4 * π) • ∫ k : ℝ in .Ioi 0, W.kernelIntegrand z k := by
    refine (integral_polar hi).2.trans
      (congrArg _ (setIntegral_congr_fun measurableSet_Ioi fun k hk => ?_))
    --> k : ℝ;  hk : k ∈ Set.Ioi 0
    --> ⊢ k ^ 2 • ∫ (n : Dir), F (k • ↑n) * (W.symbol (k • ↑n) - 1) ∂𝕊 = W.kernelIntegrand z ↑k
    simp only [symbol, Dir.norm_smul, sq_abs, integral_mul_const, e k hk]
    --> ⊢ k ^ 2 • (csinc (↑k * z) * (Complex.exp (W.θ ↑(k ^ 2) * I) - 1)) = W.kernelIntegrand z ↑k
    simp [kernelIntegrand, symbolSubOne]
  have radial (p) := polar (z := p.length) (field.integrable p) fun k hk => by
    --> k : ℝ;  hk : k > 0  ⊢ ∫ (n : Dir), csinc (↑‖k • ↑n‖ * p.length) ∂𝕊 = csinc (↑k * p.length)
    simp [Dir.norm_smul, abs_of_pos hk]
  -- Both sides are entire, and at real points we can average over the direction of the momentum.
  --> radial : ∀ (p : ComplexPoint), ∫ (k : Space), csinc (↑‖k‖ * p.length) * (W.symbol k - 1) = (4 * π) • ∫ (k : ℝ) in Set.Ioi 0, W.kernelIntegrand p.length ↑k
  rw [complexKernel,
    eq_of_ofSpace h.isEntireField_waves.differentiable_integral field.differentiable_integral
      (fun x => (polar (h.isEntireField_waves.integrable _) fun k _ => ?_).trans (radial _).symm),
    radial]
  --> ⊢ ↑((2 * π) ^ 3)⁻¹ * (4 * π) • ∫ (k : ℝ) in Set.Ioi 0, W.kernelIntegrand p.length ↑k = …
  · have := Complex.ofReal_ne_zero.2 pi_ne_zero
    --> this : ↑π ≠ 0
    push_cast [Complex.real_smul]; /-> ⊢ ((2 * ↑π) ^ 3)⁻¹ * (4 * ↑π * …) = … / (2 * ↑π ^ 2) -/ field
  --> x : Space;  k : ℝ;  x✝ : k > 0
  --> ⊢ ∫ (n : Dir), Complex.exp (-(ofSpace (k • ↑n)).dot (ofSpace x) * I) ∂𝕊 = csinc (↑k * (ofSpace x).length)
  · simpa [ComplexPoint.ofSpace_dot, real_inner_comm x, mul_comm] using mean_cexp_inner k (-x)

/-- The radial integrand falls exponentially in the tube, at any rate that we choose. -/
theorem norm_kernelIntegrand_le {z k : ℂ} (hz : |z.im| ≤ Y) (hk : |k.im| ≤ κ) (rate : ℝ) :
    ‖W.kernelIntegrand z k‖ ≤
      2 * H * exp (κ + (Y + 1 + rate) ^ 2 / (4 * a)) * exp (|k.im| * |z.re|) *
        exp (-rate * |k.re|) := by
  have square : ‖k‖ ^ 2 ≤ 2 * exp (|k.re| + κ) := by
    grw [← hk, ← k.norm_le_abs_re_add_abs_im, ← quadratic_le_exp_of_nonneg (by positivity)]
    --> ⊢ ‖k‖ ^ 2 ≤ 2 * (1 + ‖k‖ + ‖k‖ ^ 2 / 2)
    linarith [norm_nonneg k]
  have := h.height_nonneg
  --> this : 0 ≤ H
  grw [kernelIntegrand, norm_mul, norm_mul, norm_pow, square, norm_csinc_le,
    h.le (isSquareOf_sq k) hk, Complex.mul_im, abs_add_le, abs_mul, abs_mul, hz,
    ← linear_sub_sq_le h.rate_pos _ |k.re|, sq_abs]
  --> ⊢ 2 * rexp (|k.re| + κ) * (rexp (|k.re| * Y + |k.im| * |z.re|) * (H * rexp (-a * k.re ^ 2))) ≤ 2 * H * rexp (κ + ((Y + 1 + rate) * |k.re| - a * k.re ^ 2)) * rexp (|k.im| * |z.re|) * rexp (-rate * |k.re|)
  simp only [mul_left_comm _ H, mul_assoc, ← exp_add]
  --> ⊢ H * (2 * rexp (|k.re| + κ + (|k.re| * Y + |k.im| * |z.re| + -a * k.re ^ 2))) ≤ H * (2 * rexp (κ + … + |k.im| * |z.re| + -rate * |k.re|))
  exact le_of_eq (by ring_nf)

end Envelope

end Move

end Jellium.Sharp

end

end Jellium.Upper.Sharp.Lengths.Kernel

section Jellium.Upper.Sharp.Lengths.Moduli

/-!
# Majorants of the kernel and of the clouds

The kernel times the distance is nearly a sum of sines, which we expand about real points. This
gives a taper at each height, and the cloud of a dipole is below the convolution of two.

The *cloud* is the smooth part of a dipole's charge, a product of the move's kernels about its two
ends. The numerics are in `Kernels.py`, and count distances in quarters.

## Main statements

* `ModulusChecks.norm_kernel_le` bounds the kernel, and so the point charges at the ends.
* `ModulusChecks.integralLe_cloud` bounds the integral of a cloud's modulus.
-/

open MeasureTheory Real Finset Numerics Jellium.Math Jellium.Kick Jellium.Growth Jellium.Dipoles
open Complex (I)
open scoped Shortcuts Nat

noncomputable section

namespace Jellium.Sharp

/-- The assertions of `Kernels.py`, and what is known about the move and the strips. -/
structure ModulusChecks : Prop where
  move : HasEnvelopes
  strips : StripChecks
  rule : 0 < length_spacing ∧ 0 < length_rate ∧ 5 ≤ length_tube * length_edge ∧
    length_envelope 0 < move_envelopes ∧ length_envelope 1 < move_envelopes
  terms : ∀ row < length_rows, ∀ m < length_spheres,
    2 * (length_momentum m * length_radius row) ≤ length_terms + 1
  rows : ∀ c < strip_heights, length_row c < length_rows

variable {row i c o : ℕ} {z : ℂ} {p q : ComplexPoint} {x y : ℝ}

/-- Taylor's theorem for the sine, about a real point. -/
theorem norm_sin_sub_taylor_le (x : ℝ) {N : ℕ} (hz : ‖z‖ ≤ y) (h : 2 * y ≤ N + 1) :
    ‖(x + z).sin -
        ∑ j ∈ range N, (-1) ^ (j / 2) * z ^ j / j ! * (if j % 2 = 0 then sin x else cos x : ℝ)‖ ≤
      y ^ N / N ! * 2 := by
  have half (x : ℝ) (w : ℂ) (e : ‖w‖ = ‖z‖) :=
    norm_mul_le_of_le (Complex.norm_exp_ofReal_mul_I x).le ((Complex.exp_bound' (x := w) (n := N)
      ((div_le_iff₀ (by positivity)).2 (by push_cast; linarith))).trans
      (by grw [e, hz] : _ ≤ y ^ N / N ! * 2))
  --> half : ∀ (x : ℝ) (w : ℂ), ‖w‖ = ‖z‖ → ‖Complex.exp (↑x * I) * (Complex.exp w - ∑ m ∈ range N, w ^ m / ↑m !)‖ ≤ 1 * (y ^ N / ↑N ! * 2)
  refine le_of_eq_of_le (congrArg _ ?_) ((norm_mul_le_of_le
    (norm_sub_le_of_le (half (-x) (-z * I) (by simp)) (half x (z * I) (by simp)))
    (le_refl ‖I / 2‖)).trans_eq (by simp; /-> ⊢ (y ^ N / ↑N ! * 2 + y ^ N / ↑N ! * 2) * 2⁻¹ = y ^ N / ↑N ! * 2 -/ ring))
  --> ⊢ … = (Complex.exp (↑(-x) * I) * (Complex.exp (-z * I) - ∑ m ∈ range N, (-z * I) ^ m / ↑m !) - Complex.exp (↑x * I) * (Complex.exp (z * I) - ∑ m ∈ range N, (z * I) ^ m / ↑m !)) * (I / 2)
  rw [mul_sub, mul_sub, sub_sub_sub_comm, sub_mul, mul_sum, mul_sum, ← sum_sub_distrib, sum_mul]
  --> ⊢ … = (Complex.exp (↑(-x) * I) * Complex.exp (-z * I) - Complex.exp (↑x * I) * Complex.exp (z * I)) * (I / 2) - ∑ i ∈ range N, (Complex.exp (↑(-x) * I) * ((-z * I) ^ i / ↑i !) - Complex.exp (↑x * I) * ((z * I) ^ i / ↑i !)) * (I / 2)
  refine congrArg₂ _ (by simp only [Complex.sin, ← Complex.exp_add]; push_cast; /-> ⊢ (Complex.exp (-(↑x + z) * I) - Complex.exp ((↑x + z) * I)) * I / 2 = (Complex.exp (-↑x * I + -z * I) - Complex.exp (↑x * I + z * I)) * (I / 2) -/ ring_nf)
    (sum_congr rfl fun j _ => ?_)
  --> j : ℕ;  x✝ : j ∈ range N
  --> ⊢ … = (Complex.exp (↑(-x) * I) * ((-z * I) ^ j / ↑j !) - Complex.exp (↑x * I) * ((z * I) ^ j / ↑j !)) * (I / 2)
  obtain ⟨n, rfl | rfl⟩ := j.even_or_odd' <;>
    simp [Complex.sin, Complex.cos, Nat.mul_add_div, pow_succ _ (2 * n), pow_mul, mul_pow,
      neg_pow (z ^ 2)] <;> ring_nf
  --> n : ℕ;  x✝ : 2 * n + 1 ∈ range N
  --> ⊢ z * z ^ (n * 2) * (↑(1 + n * 2)!)⁻¹ * Complex.exp (↑x * I) * (-1) ^ n * (1 / 2) + z * z ^ (n * 2) * (↑(1 + n * 2)!)⁻¹ * Complex.exp (-(↑x * I)) * (-1) ^ n * (1 / 2) = z * z ^ (n * 2) * (↑(1 + n * 2)!)⁻¹ * I ^ 2 * Complex.exp (↑x * I) * (-1) ^ n * (-1 / 2) + z * z ^ (n * 2) * (↑(1 + n * 2)!)⁻¹ * I ^ 2 * Complex.exp (-(↑x * I)) * (-1) ^ n * (-1 / 2)
  simp; /-> ⊢ … * 2⁻¹ + … * 2⁻¹ = -(z * z ^ (n * 2) * (↑(1 + n * 2)!)⁻¹ * Complex.exp (↑x * I) * (-1) ^ n * (-1 / 2)) + -(z * z ^ (n * 2) * (↑(1 + n * 2)!)⁻¹ * Complex.exp (-(↑x * I)) * (-1) ^ n * (-1 / 2)) -/ ring

/-- A recursion that takes maxima inwards bounds all the values farther out. -/
theorem le_hull {H v : ℕ → ℝ} {n : ℕ} (e : ∀ k, H (k + 1) = max (H k) (v (n + 1 - (k + 1)))) :
    Monotone H ∧ ∀ {i j}, i ≤ j → j ≤ n → v j ≤ H (n + 1 - i) :=
  have mono := monotone_nat_of_le_succ fun k => (le_max_left ..).trans (e k).ge
  ⟨mono, fun {i j} hi hj =>
    le_trans (by simp [e, Nat.sub_sub_self hj]) (mono (by omega : n - j + 1 ≤ _))⟩

theorem length_kernel_hull_le :
    |length_tail (row / 16)| ≤ length_kernel row i ∧
    ∀ {j}, i ≤ j → j ≤ length_last → length_quarter row j ≤ length_kernel row i :=
  have h := le_hull (H := (length_kernel_hull · row)) fun k => length_kernel_hull.eq_1 (k + 1) row
  ⟨(length_kernel_hull.eq_1 0 row).ge.trans (h.1 (Nat.zero_le _)), h.2⟩

/-- The majorant of the kernel at height `c`, times the distance to the power `o`. -/
def kernelTaper (o c : ℕ) : Taper :=
  ⟨length_last, length_taper o c, fun _ =>
    mul_nonneg (by positivity) ((abs_nonneg _).trans length_kernel_hull_le.1)⟩

theorem length_cloud_hull_le (o c : ℕ) :
    Monotone (length_cloud_hull · o c) ∧
    ∀ {i j}, i ≤ j → j ≤ length_far → length_near o c j ≤ length_cloud o c i :=
  le_hull (H := (length_cloud_hull · o c)) fun k => length_cloud_hull.eq_1 (k + 1) o c

/-- The majorant of the same moment of a cloud, by the real length of its dipole. -/
def momentTaper (o c : ℕ) : Taper :=
  ⟨length_far, length_cloud o c, fun _ => (abs_nonneg _).trans
    ((length_cloud_hull.eq_1 0 o c).ge.trans ((length_cloud_hull_le o c).1 (Nat.zero_le _)))⟩

/-- The majorant of a cloud lies above the convolution of those of its two kernels. -/
theorem covers_momentTaper :
    (kernelTaper o c).Covers (kernelTaper 0 c) (1 / 4) 1 (momentTaper o c) := by
  have mass (o) : (kernelTaper o c).mass (1 / 4) 0 = length_mass o c := by
    simp only [Taper.mass, zero_le, ite_true]; /-> ⊢ 4 * π * (1 / 4) ^ 3 * ((↑(kernelTaper o c).last + 1) ^ 3 * (kernelTaper o c).value (kernelTaper o c).last + ∑ x ∈ range ((kernelTaper o c).last + 1), (↑x + 1) ^ 2 * (kernelTaper o c).value x) = length_mass o c -/ rfl
  have disc (k) : length_disc k c = (kernelTaper 0 c).disc k := by
    induction k <;> rw [length_disc] <;> simp [*, Taper.disc, sum_range_succ, kernelTaper]
  simp only [Taper.Covers, one_mul, Taper.near, mass, ← disc]
  exact ⟨rfl, fun k hk => (length_cloud_hull_le o c).2 le_rfl (Nat.le_of_lt_succ hk),
    (le_abs_self _).trans
      ((length_cloud_hull.eq_1 0 o c).ge.trans ((length_cloud_hull_le o c).1 (Nat.zero_le _)))⟩

/-- The majorant of the whole charge of a real dipole. -/
def wholeTaper (o : ℕ) : Taper :=
  ⟨length_far, length_whole o, fun i => add_nonneg ((momentTaper o 0).nonneg i)
    (mul_nonneg (Nat.cast_nonneg _) ((kernelTaper o 0).nonneg _))⟩

theorem le_wholeTaper (x : Space) :
    (momentTaper o 0).eval (1 / 4) x + (2 - o : ℕ) * (kernelTaper o 0).eval (1 / 4) x ≤
      (wholeTaper o).eval (1 / 4) x := by
  have far : length_last ≤ length_far := by unfold length_far; /-> ⊢ length_last ≤ length_last + length_last + 1 -/ omega
  refine le_trans (add_le_add le_rfl ?_) (add_div ..).ge
  --> ⊢ … ≤ ↑(2 - o) * length_taper o 0 (min (min (layerOf (1 / 4) x) (wholeTaper o).last) length_last) / max 1 (‖x‖ / ((↑(momentTaper o 0).last + 1) * (1 / 4))) ^ 4
  have := (kernelTaper o 0).nonneg (min (layerOf (1 / 4) x) length_last)
  --> this : 0 ≤ (kernelTaper o 0).value (min (layerOf (1 / 4) x) length_last)
  simp only [Taper.eval, wholeTaper, momentTaper, kernelTaper, min_assoc, min_eq_right far,
    mul_div_assoc] at *
  --> this : 0 ≤ length_taper o 0 (min (layerOf (1 / 4) x) length_last)
  --> ⊢ ↑(2 - o) * (length_taper o 0 (min (layerOf (1 / 4) x) length_last) / max 1 (‖x‖ / ((↑length_last + 1) * (1 / 4))) ^ 4) ≤ ↑(2 - o) * (length_taper o 0 (min (layerOf (1 / 4) x) length_last) / max 1 (‖x‖ / ((↑length_far + 1) * (1 / 4))) ^ 4)
  gcongr

/-- The length of a complex point falls short of that of its real part, `r`, by at most
`height² / r`. We count lengths in quarters, and heights in sixteenths. -/
theorem le_re_length (hy : ‖p.im‖ ≤ row / 16) (low : i / 4 ≤ ‖p.re‖) :
    (if i = 0 then 0 else i - (row ^ 2 + 16 * i - 1) / (16 * i) : ℕ) / 4 ≤ p.length.re := by
  refine le_of_sq_le_sq ?_ p.re_length_nonneg
  --> ⊢ (↑(if i = 0 then 0 else i - (row ^ 2 + 16 * i - 1) / (16 * i)) / 4) ^ 2 ≤ p.length.re ^ 2
  split_ifs with h
  --> h : i = 0  ⊢ (↑0 / 4) ^ 2 ≤ p.length.re ^ 2
  · simp [sq_nonneg]
  --> h : ¬i = 0  ⊢ (↑(i - (row ^ 2 + 16 * i - 1) / (16 * i)) / 4) ^ 2 ≤ p.length.re ^ 2
  have up := Nat.lt_mul_div_succ (row ^ 2 + 16 * i - 1) (b := 16 * i) (by omega)
  --> up : row ^ 2 + 16 * i - 1 < 16 * i * ((row ^ 2 + 16 * i - 1) / (16 * i) + 1)
  generalize _ / (16 * i) = k at *
  --> k : ℕ;  up : row ^ 2 + 16 * i - 1 < 16 * i * (k + 1)  ⊢ (↑(i - k) / 4) ^ 2 ≤ p.length.re ^ 2
  obtain le | le := le_total i k
  --> le : i ≤ k
  · simp [le, sq_nonneg]
  --> le : k ≤ i
  replace up : row ^ 2 ≤ 16 * i * k := by rw [mul_add] at up; /-> up : row ^ 2 + 16 * i - 1 < 16 * i * k + 16 * i * 1 -/ omega
  rw [Nat.cast_sub le]
  --> ⊢ ((↑i - ↑k) / 4) ^ 2 ≤ p.length.re ^ 2
  rify at up le
  --> up : ↑row ^ 2 ≤ 16 * ↑i * ↑k;  le : ↑k ≤ ↑i
  linarith [p.length_parts.1, sq_nonneg p.length.im, pow_le_pow_left₀ (by positivity) low 2,
    pow_le_pow_left₀ (norm_nonneg _) hy 2, mul_le_mul_of_nonneg_left le k.cast_nonneg]

namespace ModulusChecks

variable (H : ModulusChecks)
include H

/-! ### The tapers are majorants -/

/-- The kernel is nearly a finite sum. -/
theorem norm_kernel_sub_le (hx : p.length.re ≤ x) (hy : |p.length.im| ≤ y) :
    ‖dataMove.complexKernel p - ∑ m ∈ range length_spheres,
        ofParts (length_wave m) * (length_momentum m * csinc (length_momentum m * p.length))‖ ≤
      length_rule_error x y := by
  obtain ⟨step, rate, -, low, steep⟩ := H.rule
  --> step : 0 < length_spacing;  rate : 0 < length_rate;  low : length_envelope 0 < move_envelopes
  --> steep : length_envelope 1 < move_envelopes
  apply H.move.envelope at low
  --> low : dataMove.Envelope (move_tube (length_envelope 0)) (move_rate (length_envelope 0)) (move_height (length_envelope 0))
  apply H.move.envelope at steep
  --> steep : dataMove.Envelope (move_tube (length_envelope 1)) (move_rate (length_envelope 1)) (move_height (length_envelope 1))
  obtain ⟨hβ, total⟩ := integral_exp_neg_mul_abs one_pos
  --> hβ : Integrable (fun x => rexp (-1 * |x|)) volume;  total : ∫ (x : ℝ), rexp (-1 * |x|) = 2 / 1
  have rule :=
    Strip.midpoint_exp (N := length_spheres) (C := length_peak (length_envelope 1) y length_rate)
      (β := fun k => length_peak (length_envelope 0) y 1 * exp (length_tube * x) * exp (-1 * |k|))
      (.of_entire (g := dataMove.kernelIntegrand p.length) low.κ_pos
        (by unfold Move.kernelIntegrand; fun_prop) (fun _ => rfl) fun k hk => by
          --> k : ℂ;  hk : |k.im| < move_tube (length_envelope 0)
          --> ⊢ ‖dataMove.kernelIntegrand p.length k‖ ≤ length_peak (length_envelope 0) y 1 * rexp (length_tube * x) * rexp (-1 * |k.re|)
          obtain ⟨_, _⟩ := And.intro low.height_nonneg low.κ_pos
          --> left✝ : 0 ≤ move_height (length_envelope 0);  right✝ : 0 < move_tube (length_envelope 0)
          grw [low.norm_kernelIntegrand_le hy hk.le 1, hk.le, abs_of_nonneg p.re_length_nonneg, hx]
          --> ⊢ 2 * move_height (length_envelope 0) * rexp (move_tube (length_envelope 0) + (y + 1 + 1) ^ 2 / (4 * move_rate (length_envelope 0))) * rexp (move_tube (length_envelope 0) * x) * rexp (-1 * |k.re|) ≤ …
          rfl)
      (hβ.const_mul _) (by simp [Move.kernelIntegrand, cbesselRed_neg]) rate step fun k hk => by
        --> k : ℝ;  hk : k ≥ length_spacing * ↑length_spheres
        --> ⊢ ‖dataMove.kernelIntegrand p.length ↑k‖ ≤ length_peak (length_envelope 1) y length_rate * rexp (-(length_rate * k))
        simpa [abs_of_nonneg (le_trans (by positivity) hk), length_peak] using
          steep.norm_kernelIntegrand_le (k := k) hy (by simp [steep.κ_pos.le]) length_rate
  rw [integral_const_mul, total, div_one] at rule
  refine le_trans (le_of_eq ?_) (div_le_div_of_nonneg_right rule (by positivity))
  --> ⊢ … = ‖(∫ (x : ℝ) in Set.Ioi 0, dataMove.kernelIntegrand p.length ↑x) - ↑length_spacing * ∑ n ∈ range length_spheres, dataMove.kernelIntegrand p.length ↑(midNode length_spacing n)‖ / (2 * π ^ 2)
  rw [← Complex.norm_of_nonneg (by positivity : 0 ≤ 2 * π ^ 2), ← norm_div, sub_div,
    low.complexKernel_radial, mul_sum, sum_div]
  -- The checker has the same terms.
  --> ⊢ ‖(∫ (k : ℝ) in Set.Ioi 0, dataMove.kernelIntegrand p.length ↑k) / ↑(2 * π ^ 2) - …‖ = ‖… / ↑(2 * π ^ 2) - ∑ i ∈ range length_spheres, ↑length_spacing * dataMove.kernelIntegrand p.length ↑(midNode length_spacing i) / ↑(2 * π ^ 2)‖
  congr! 3 with m
  --> m : ℕ;  a✝ : m ∈ range length_spheres
  --> ⊢ … = ↑length_spacing * dataMove.kernelIntegrand p.length ↑(midNode length_spacing m) / ↑(2 * π ^ 2)
  rw [show ofParts (length_wave m) = _ * dataMove.symbolSubOne (length_momentum m ^ 2 : ℝ) from
      (ofParts_mul _ _).trans (congrArg _ (dataMove_symbolSubOne _).symm),
    Move.kernelIntegrand, show midNode _ m = length_momentum m from rfl]
  --> ⊢ ↑(length_spacing * length_momentum m / (2 * π ^ 2)) * dataMove.symbolSubOne ↑(length_momentum m ^ 2) * … = ↑length_spacing * (↑(length_momentum m) ^ 2 * (csinc (↑(length_momentum m) * p.length) * dataMove.symbolSubOne (↑(length_momentum m) ^ 2))) / ↑(2 * π ^ 2)
  push_cast; /-> ⊢ ↑length_spacing * ↑(length_momentum m) / (2 * ↑π ^ 2) * … * (↑(length_momentum m) * csinc (↑(length_momentum m) * p.length)) = ↑length_spacing * (↑(length_momentum m) ^ 2 * (csinc (↑(length_momentum m) * p.length) * dataMove.symbolSubOne (↑(length_momentum m) ^ 2))) / (2 * ↑π ^ 2) -/ ring

theorem momentum_nonneg (m : ℕ) : 0 ≤ length_momentum m :=
  mul_nonneg H.rule.1.le (by positivity)

/-- The sum of sines, near the middle of a quarter. -/
theorem norm_sines_le (hr : row < length_rows) (hz : ‖z‖ ≤ length_radius row) :
    ‖∑ m ∈ range length_spheres,
        ofParts (length_wave m) * (length_momentum m * (((i + 1 / 2) / 4 : ℝ) + z)).sin‖ ≤
      ∑ j ∈ range length_terms, length_radius row ^ j * length_taylor i j + length_plain row 1 := by
  have rest := norm_sum_le_of_le (range length_spheres) fun m hm =>
    norm_mul_le_of_le (norm_le_strip_modulus (ofParts (length_wave m)))
      (norm_sin_sub_taylor_le (length_momentum m * ((i + 1 / 2) / 4))
        (norm_mul_le_of_le (Complex.norm_of_nonneg (H.momentum_nonneg m)).le hz)
        (H.terms row hr m (mem_range.1 hm)))
  simp only [mul_sub, sum_sub_distrib, Complex.ofReal_mul, ← mul_add, mul_sum] at rest
  refine (norm_le_insert' _ _).trans (add_le_add ?_ rest)
  --> ⊢ ‖∑ x ∈ range length_spheres, ∑ i_1 ∈ range length_terms, ofParts (length_wave x) * ((-1) ^ (i_1 / 2) * (↑(length_momentum x) * z) ^ i_1 / ↑i_1 ! * ↑(if i_1 % 2 = 0 then sin (length_momentum x * ((↑i + 1 / 2) / 4)) else cos (length_momentum x * ((↑i + 1 / 2) / 4))))‖ ≤ …
  rw [sum_comm]
  --> ⊢ ‖∑ y ∈ range length_terms, ∑ x ∈ range length_spheres, ofParts (length_wave x) * ((-1) ^ (y / 2) * (↑(length_momentum x) * z) ^ y / ↑y ! * ↑(if y % 2 = 0 then … else …))‖ ≤ …
  refine norm_sum_le_of_le _ fun j _ => le_of_eq_of_le (congrArg _ ?_)
    (norm_mul_le_of_le (a₁ := (-1) ^ (j / 2) * z ^ j) (by grw [← hz]; /-> j : ℕ;  x✝ : j ∈ range length_terms  ⊢ ‖(-1) ^ (j / 2) * z ^ j‖ ≤ ‖z‖ ^ j -/ simp)
      ((norm_div (ofParts fun p =>
        ∑ m ∈ range length_spheres, length_sine i (j % 2) m * length_term j p m) j !).trans_le
        (by grw [Complex.norm_natCast, norm_le_strip_modulus]; /-> j : ℕ;  x✝ : j ∈ range length_terms  ⊢ strip_modulus (ofParts fun p => ∑ m ∈ range length_spheres, length_sine i (j % 2) m * length_term j p m).re (ofParts fun p => ∑ m ∈ range length_spheres, length_sine i (j % 2) m * length_term j p m).im / ↑j ! ≤ length_taylor i j -/ rfl)))
  --> j : ℕ;  x✝ : j ∈ range length_terms
  --> ⊢ ∑ x ∈ range length_spheres, ofParts (length_wave x) * ((-1) ^ (j / 2) * (↑(length_momentum x) * z) ^ j / ↑j ! * ↑(if j % 2 = 0 then … else …)) = (-1) ^ (j / 2) * z ^ j * ((ofParts fun p => ∑ m ∈ range length_spheres, length_sine i (j % 2) m * length_term j p m) / ↑j !)
  simp only [ofParts_sum, length_term, ofParts_mul, sum_div, mul_sum, length_sine,
    Complex.ofReal_pow]
  --> ⊢ … = ∑ i_1 ∈ range length_spheres, (-1) ^ (j / 2) * z ^ j * (↑(if j % 2 = 0 then sin (length_momentum i_1 * ((↑i + 1 / 2) / 4)) else cos (length_momentum i_1 * ((↑i + 1 / 2) / 4))) * (↑(length_momentum i_1) ^ j * ofParts (length_wave i_1)) / ↑j !)
  exact sum_congr rfl fun m _ => by ring

variable (hr : row < length_rows) (hp : ‖p.im‖ ≤ row / 16)
include hr hp

/-- The bound on one quarter. -/
theorem norm_le_quarter (hi : p.length.re ∈ Set.Icc (i / 4 : ℝ) ((i + 1) / 4)) :
    ‖dataMove.complexKernel p‖ ≤ length_quarter row i := by
  have hy := p.length_parts.2.2.trans hp
  --> hy : |p.length.im| ≤ ↑row / 16
  refine (norm_le_norm_sub_add _ _).trans (add_le_add (H.norm_kernel_sub_le hi.2 hy) ?_)
  --> ⊢ ‖∑ m ∈ range length_spheres, ofParts (length_wave m) * (↑(length_momentum m) * csinc (↑(length_momentum m) * p.length))‖ ≤ if i = 0 then length_plain row 0 else min (length_plain row 0) ((∑ j ∈ range length_terms, length_radius row ^ j * length_taylor i j + length_plain row 1) / (↑i / 4))
  generalize p.length = z at *
  -- Either bound each term by itself, or use the Taylor series and divide by the distance.
  --> z : ℂ;  hi : z.re ∈ Set.Icc (↑i / 4) ((↑i + 1) / 4);  hy : |z.im| ≤ ↑row / 16
  --> ⊢ ‖∑ m ∈ range length_spheres, ofParts (length_wave m) * (↑(length_momentum m) * csinc (↑(length_momentum m) * z))‖ ≤ …
  have plain := norm_sum_le_of_le (range length_spheres) fun m _ =>
    norm_mul_le_of_le (norm_le_strip_modulus (ofParts (length_wave m)))
      (norm_mul_le_of_le (Complex.norm_of_nonneg (H.momentum_nonneg m)).le
        ((norm_csinc_le (length_momentum m * z)).trans
          (exp_le_exp.2 (le_trans (by simp [abs_of_nonneg (H.momentum_nonneg m)])
            (mul_le_mul_of_nonneg_left hy (H.momentum_nonneg m))))))
  --> plain : ‖∑ b ∈ range length_spheres, ofParts (length_wave b) * (↑(length_momentum b) * csinc (↑(length_momentum b) * z))‖ ≤ ∑ b ∈ range length_spheres, strip_modulus (ofParts (length_wave b)).re (ofParts (length_wave b)).im * (length_momentum b * rexp (length_momentum b * (↑row / 16)))
  split_ifs with h
  --> h : i = 0  ⊢ … ≤ length_plain row 0
  · exact plain
  --> h : ¬i = 0
  --> ⊢ ‖∑ m ∈ range length_spheres, ofParts (length_wave m) * (↑(length_momentum m) * csinc (↑(length_momentum m) * z))‖ ≤ min (length_plain row 0) ((∑ j ∈ range length_terms, length_radius row ^ j * length_taylor i j + length_plain row 1) / (↑i / 4))
  refine le_min plain ((le_div_iff₀ (by positivity)).2 ?_)
  --> ⊢ … * (↑i / 4) ≤ … + length_plain row 1
  grw [hi.1, z.re_le_norm, ← norm_mul, ← H.norm_sines_le (z := z - ((i + 1 / 2) / 4 : ℝ)) hr]
  --> ⊢ ‖(∑ m ∈ range length_spheres, …) * z‖ ≤ ‖∑ m ∈ range length_spheres, ofParts (length_wave m) * Complex.sin (↑(length_momentum m) * (↑((↑i + 1 / 2) / 4) + (z - ↑((↑i + 1 / 2) / 4))))‖
  · simp only [add_sub_cancel, ← mul_csinc, sum_mul, mul_assoc, mul_comm z, le_rfl]
  --> ⊢ ‖z - ↑((↑i + 1 / 2) / 4)‖ ≤ length_radius row
  · grw [Complex.norm_eq_sqrt_sq_add_sq, length_radius, ← hy, sq_abs]
    --> ⊢ √((z - ↑((↑i + 1 / 2) / 4)).re ^ 2 + (z - ↑((↑i + 1 / 2) / 4)).im ^ 2) ≤ √((1 / 8) ^ 2 + z.im ^ 2)
    simp only [Complex.sub_re, Complex.sub_im, Complex.ofReal_re, Complex.ofReal_im]
    --> ⊢ √((z.re - (↑i + 1 / 2) / 4) ^ 2 + (z.im - 0) ^ 2) ≤ √((1 / 8) ^ 2 + z.im ^ 2)
    exact sqrt_le_sqrt (by nlinarith [hi.1, hi.2])

omit hr in
/-- Beyond the edge, the exponential envelope falls faster than a fifth power. -/
theorem norm_le_tail {t : ℝ} (ht : 1 ≤ t) (h : t * length_edge ≤ ‖p.re‖) (i : ℕ) :
    ‖dataMove.complexKernel p‖ ≤ length_kernel row i / t ^ 5 := by
  obtain ⟨-, -, five, low, -⟩ := H.rule
  --> five : 5 ≤ length_tube * length_edge;  low : length_envelope 0 < move_envelopes
  apply H.move.envelope at low
  --> low : dataMove.Envelope (move_tube (length_envelope 0)) (move_rate (length_envelope 0)) (move_height (length_envelope 0))
  grw [low.norm_complexKernel_le hp, ← length_kernel_hull_le.1, ← le_abs_self, length_tail,
    mul_div_assoc]
  --> ⊢ kernelSize (move_rate (length_envelope 0) / 2) (move_height (length_envelope 0) * rexp ((↑row / 16) ^ 2 / (2 * move_rate (length_envelope 0)))) * rexp (-(move_tube (length_envelope 0) * ‖p.re‖)) ≤ move_height (length_envelope 0) * rexp ((↑row / 16) ^ 2 / (2 * move_rate (length_envelope 0))) * sharp_bell_mass (move_rate (length_envelope 0) / 2) / (2 * π) ^ 3 * (rexp (-(length_tube * length_edge)) / t ^ 5)
  refine mul_le_mul_of_nonneg_left ?_
    (by unfold kernelSize gaussianMass; /-> ⊢ 0 ≤ … * √(π / (move_rate (length_envelope 0) / 2)) ^ 3 / (2 * π) ^ 3 -/ positivity [low.height_nonneg])
  --> ⊢ rexp (-(move_tube (length_envelope 0) * ‖p.re‖)) ≤ rexp (-(length_tube * length_edge)) / t ^ 5
  grw [show t ≤ exp (t - 1) by linarith [add_one_le_exp (t - 1)], ← exp_nat_mul, ← exp_sub,
    exp_le_exp]
  --> ⊢ -(move_tube (length_envelope 0) * ‖p.re‖) ≤ -(length_tube * length_edge) - ↑5 * (t - 1)
  push_cast [length_tube] at *
  --> five : 5 ≤ move_tube (length_envelope 0) * length_edge
  --> ⊢ -(move_tube (length_envelope 0) * ‖p.re‖) ≤ -(move_tube (length_envelope 0) * length_edge) - 5 * (t - 1)
  nlinarith [low.κ_pos]

/-- **The kernel beyond a given length.** -/
theorem norm_kernel_le (hi : i / 4 ≤ p.length.re) :
    ‖dataMove.complexKernel p‖ ≤ length_kernel row i := by
  have low := Nat.floor_le (mul_nonneg four_pos.le p.re_length_nonneg)
  --> low : ↑⌊4 * p.length.re⌋₊ ≤ 4 * p.length.re
  obtain h | h := le_or_gt ⌊4 * p.length.re⌋₊ length_last
  --> h : ⌊4 * p.length.re⌋₊ ≤ length_last
  · exact (H.norm_le_quarter hr hp
      ⟨by linarith, by linarith [Nat.lt_floor_add_one (4 * p.length.re)]⟩).trans
      (length_kernel_hull_le.2 (Nat.le_floor (by linarith)) h)
  --> h : length_last < ⌊4 * p.length.re⌋₊
  · grw [← Nat.succ_le_of_lt h, p.length_parts.2.1, Nat.cast_succ] at low
    --> low : ↑length_last + 1 ≤ 4 * ‖p.re‖
    simpa using H.norm_le_tail hp le_rfl (by unfold length_edge; linarith) i

omit hr hp

/-- The kernel lies below its tapers. -/
theorem le_kernelTaper (hp : AtHeight c p) (ho : o ≤ 1) :
    ‖p.re‖ ^ o * ‖dataMove.complexKernel p‖ ≤ (kernelTaper o c).eval (1 / 4) p.re := by
  have pos : (0 : ℝ) < 1 / 4 := by simp
  have hy : ‖p.im‖ ≤ length_row c / 16 := by
    have : strip_chart_rows (3 * c) ≤ 4 * length_row c := by unfold length_row; /-> ⊢ strip_chart_rows (3 * c) ≤ 4 * ((strip_chart_rows (3 * c) + 3) / 4) -/ omega
    grw [hp.2, strip_height, strip_chart_height, this]
    --> ⊢ ↑(4 * length_row c) / 64 ≤ ↑(length_row c) / 16
    push_cast
    --> ⊢ 4 * ↑(length_row c) / 64 ≤ ↑(length_row c) / 16
    linarith
  obtain ⟨-, e⟩ | ⟨t, ht, far, e⟩ := (kernelTaper o c).eval_cases pos p.re <;> rw [e]
  swap
  --> t : ℝ;  ht : t ≥ 1;  far : t * ((↑(kernelTaper o c).last + 1) * (1 / 4)) = ‖p.re‖
  --> e : (kernelTaper o c).eval (1 / 4) p.re = (kernelTaper o c).value (kernelTaper o c).last / t ^ 4
  --> ⊢ ‖p.re‖ ^ o * ‖dataMove.complexKernel p‖ ≤ (kernelTaper o c).value (kernelTaper o c).last / t ^ 4
  · grw [← far, mul_pow t, pow_le_pow_right₀ ht ho]
    --> ⊢ t ^ 1 * ((↑(kernelTaper o c).last + 1) * (1 / 4)) ^ o * ‖dataMove.complexKernel p‖ ≤ …
    simp only [kernelTaper, length_taper]
    --> ⊢ t ^ 1 * ((↑length_last + 1) * (1 / 4)) ^ o * ‖dataMove.complexKernel p‖ ≤ ((↑length_last + 1) * (1 / 4)) ^ o * length_kernel (length_row c) (if length_last = 0 then 0 else length_last - (length_row c ^ 2 + 16 * length_last - 1) / (16 * length_last)) / t ^ 4
    grw [← (le_div_iff₀ (by positivity)).1 (H.norm_le_tail hy ht far.le _)]
    --> ⊢ … ≤ ((↑length_last + 1) * (1 / 4)) ^ o * (‖dataMove.complexKernel p‖ * t ^ 5) / t ^ 4
    exact le_of_eq (by field)
  --> e : (kernelTaper o c).eval (1 / 4) p.re = (kernelTaper o c).value (layerOf (1 / 4) p.re)
  --> ⊢ ‖p.re‖ ^ o * ‖dataMove.complexKernel p‖ ≤ (kernelTaper o c).value (layerOf (1 / 4) p.re)
  obtain ⟨low, high⟩ := mem_layerOf pos p.re
  --> low : ↑(layerOf (1 / 4) p.re) * (1 / 4) ≤ ‖p.re‖
  --> high : ‖p.re‖ < (↑(layerOf (1 / 4) p.re) + 1) * (1 / 4)
  generalize layerOf _ _ = i at *
  --> i : ℕ;  e : (kernelTaper o c).eval (1 / 4) p.re = (kernelTaper o c).value i
  --> low : ↑i * (1 / 4) ≤ ‖p.re‖;  high : ‖p.re‖ < (↑i + 1) * (1 / 4)
  --> ⊢ ‖p.re‖ ^ o * ‖dataMove.complexKernel p‖ ≤ (kernelTaper o c).value i
  exact mul_le_mul (by gcongr) (H.norm_kernel_le (H.rows c hp.1) hy (le_re_length hy (by linarith)))
    (norm_nonneg _) (by positivity)

/-- **The modulus of a cloud**, and its first moment. -/
theorem integralLe_cloud (hp : AtHeight c p) (hq : AtHeight c q) (ho : o ≤ 1) :
    IntegralLe (fun t => ‖t - p.re‖ ^ o * ‖dataMove.complexKernel (ofSpace t - p)‖ *
        ‖dataMove.complexKernel (ofSpace t - q)‖)
      ((momentTaper o c).eval (1 / 4) (q.re - p.re)) :=
  ((covers_momentTaper.integralLe (by simp) zero_le_one _).comp_sub p.re).of_le fun t => by
    --> ⊢ ‖t - p.re‖ ^ o * ‖dataMove.complexKernel (ofSpace t - p)‖ * ‖dataMove.complexKernel (ofSpace t - q)‖ ≤ 1 * ((kernelTaper o c).eval (1 / 4) (t - p.re) * (kernelTaper 0 c).eval (1 / 4) (t - p.re - (q.re - p.re)))
    simpa using mul_le_mul (H.le_kernelTaper (hp.ofSpace_sub t) ho)
      (H.le_kernelTaper (hq.ofSpace_sub t) zero_le_one) (by positivity) (Taper.eval_nonneg _)

end ModulusChecks

end Jellium.Sharp

end

end Jellium.Upper.Sharp.Lengths.Moduli

section Jellium.Upper.Sharp.Lengths.Rule

/-!
# The rule for one length

`RuleErrorLe f ε` says that the fine rule integrates `f` up to `ε`. This survives sums and integrals
over parameters. For an even entire function it follows from bounds along a route.

The *fine rule* of `Fine.py` is a midpoint rule in a variable `t`, for integrals with the weight
`4 π d²` over a dipole's length `d`. A *route* of `Routes.py` is a polygon in the complex plane of
`t`, from the imaginary axis to the end of the rule, and its sides are *legs*.

## Main statement

* `RouteChecks.ruleErrorLe`: the error is at most a weighted sum of the bounds on the legs, plus a
  tail.
-/

open MeasureTheory Real Finset Numerics Jellium.Math Jellium.Growth
open scoped Shortcuts ComplexConjugate

noncomputable section

namespace Jellium.Sharp

/-- The fine rule integrates this function of the length up to `ε`. -/
structure RuleErrorLe (f : ℝ → ℂ) (ε : ℝ) : Prop where
  integrable : IntegrableOn (fun d => (4 * π * d ^ 2 : ℝ) * f d) (.Ioi 0)
  le : ‖(∫ d in .Ioi 0, (4 * π * d ^ 2 : ℝ) * f d) -
    ∑ a ∈ range fine_count, fine_volume a * f (fine_length a)‖ ≤ ε

variable {f g : ℝ → ℂ} {ε δ y : ℝ} {ρ k : ℕ} {z : ℂ}

/-- A taper, as a function of the length. -/
abbrev atLength (T : Taper) (d : ℝ) : ℝ := T.eval (1 / 4) (d • Dir.up)

theorem eval_eq_atLength (T : Taper) (d : ℝ) (n : Dir) : T.eval (1 / 4) (d • n) = atLength T d :=
  T.eval_congr (by simp only [Dir.norm_smul])

/-- The integral of a taper over the lengths beyond `K` quarters. -/
theorem overLengths_taper (T : Taper) (K : ℕ) {F : ℝ → ℝ}
    (e : ∀ d > 0, F d = if K * (1 / 4) ≤ d then atLength T d else 0) :
    HasLengths F ∧ overLengths F ≤ T.mass (1 / 4) K := by
  have le := T.integralLe_outside (h := 1 / 4) (by simp) K
  --> le : IntegralLe ({z | ↑K * (1 / 4) ≤ ‖z‖}.indicator (T.eval (1 / 4))) (T.mass (1 / 4) K)
  have pos {S} := Set.indicator_nonneg (s := S) fun z _ => T.eval_nonneg (h := 1 / 4) (z := z)
  --> pos : ∀ {S : Set Space} (a : Space), 0 ≤ S.indicator (fun z => T.eval (1 / 4) z) a
  refine (overLengths_eq (le.integrable
      (T.measurable_eval.indicator (measurableSet_le (by fun_prop) (by fun_prop))) pos).ofReal
    fun d hd => ?_).imp_right fun h => ?_
  --> d : ℝ;  hd : d > 0
  --> ⊢ (∫ (n : Dir), ↑({z | ↑K * (1 / 4) ≤ ‖z‖}.indicator (T.eval (1 / 4)) (d • ↑n)) ∂𝕊).re = F d
  · simp [e d hd, Set.indicator, Dir.norm_smul, abs_of_pos hd, eval_eq_atLength, -one_div]
  --> h : (∫ (x : Space), ↑({z | ↑K * (1 / 4) ≤ ‖z‖}.indicator (T.eval (1 / 4)) x)).re = overLengths F
  --> ⊢ overLengths F ≤ T.mass (1 / 4) K
  · rw [← h, integral_ofReal]; /-> ⊢ (↑(∫ (x : Space), {z | ↑K * (1 / 4) ≤ ‖z‖}.indicator (T.eval (1 / 4)) x)).re ≤ T.mass (1 / 4) K -/ exact le.integral_le pos

theorem overLengths_atLength (T : Taper) :
    HasLengths (atLength T) ∧ overLengths (atLength T) ≤ T.mass (1 / 4) 0 :=
  overLengths_taper T 0 fun d hd => by simp [hd.le]

namespace RuleErrorLe

theorem mono (h : RuleErrorLe f ε) (le : ε ≤ δ) : RuleErrorLe f δ := ⟨h.integrable, h.le.trans le⟩

theorem congr (h : RuleErrorLe f ε) (e : ∀ d, f d = g d) : RuleErrorLe g ε := funext e ▸ h

theorem add (h : RuleErrorLe f ε) (h' : RuleErrorLe g δ) :
    RuleErrorLe (fun d => f d + g d) (ε + δ) := by
  constructor <;> simp only [mul_add]
  --> ⊢ IntegrableOn (fun d => ↑(4 * π * d ^ 2) * f d + ↑(4 * π * d ^ 2) * g d) (Set.Ioi 0) volume
  · exact h.integrable.add h'.integrable
  --> ⊢ ‖(∫ (d : ℝ) in Set.Ioi 0, ↑(4 * π * d ^ 2) * f d + ↑(4 * π * d ^ 2) * g d) - ∑ x ∈ range fine_count, (↑(fine_volume x) * f (fine_length x) + ↑(fine_volume x) * g (fine_length x))‖ ≤ ε + δ
  · rw [integral_add h.integrable h'.integrable, sum_add_distrib, add_sub_add_comm]
    --> ⊢ ‖(∫ (a : ℝ) in Set.Ioi 0, ↑(4 * π * a ^ 2) * f a) - ∑ x ∈ range fine_count, … + ((∫ (a : ℝ) in Set.Ioi 0, ↑(4 * π * a ^ 2) * g a) - ∑ x ∈ range fine_count, …)‖ ≤ ε + δ
    exact norm_add_le_of_le h.le h'.le

theorem const_mul (h : RuleErrorLe f ε) (c : ℂ) : RuleErrorLe (c * f ·) (‖c‖ * ε) := by
  constructor <;> simp only [mul_left_comm _ c]
  --> ⊢ IntegrableOn (fun d => c * (↑(4 * π * d ^ 2) * f d)) (Set.Ioi 0) volume
  · exact h.integrable.const_mul c
  --> ⊢ ‖(∫ (d : ℝ) in Set.Ioi 0, c * (↑(4 * π * d ^ 2) * f d)) - ∑ x ∈ range fine_count, c * (↑(fine_volume x) * f (fine_length x))‖ ≤ ‖c‖ * ε
  · grw [integral_const_mul, ← mul_sum, ← mul_sub, norm_mul, h.le]

/-- The rule commutes with an integral over a parameter. -/
theorem integral {X : Type} [MeasurableSpace X] {μ : Measure X} [SFinite μ] {F : ℝ → X → ℂ}
    {E : X → ℝ} (h : ∀ᵐ x ∂μ, RuleErrorLe (F · x) (E x)) (hE : Integrable E μ)
    (hF : Measurable fun p : ℝ × X => F p.1 p.2)
    {T : Taper} {C : ℝ} (le : ∀ d, Integrable (F d) μ ∧ ∫ x, ‖F d x‖ ∂μ ≤ atLength T d * C) :
    RuleErrorLe (fun d => ∫ x, F d x ∂μ) (∫ x, E x ∂μ) := by
  have hm : Measurable fun p : ℝ × X => (4 * π * p.1 ^ 2 : ℝ) * F p.1 p.2 := .mul (by fun_prop) hF
  have all : Integrable _ ((volume.restrict (.Ioi (0 : ℝ))).prod μ) :=
    (integrable_prod_iff hm.aestronglyMeasurable).2
      ⟨.of_forall fun d => by dsimp only; /-> d : ℝ  ⊢ Integrable (fun y => ↑(4 * π * d ^ 2) * F d y) μ -/ exact (le d).1.const_mul _,
        ((overLengths_atLength T).1.mul_const C).mono'
          hm.norm.aestronglyMeasurable.integral_prod_right' (.of_forall fun d => by
            --> d : ℝ
            --> ⊢ ‖∫ (y : X), ‖↑(4 * π * (d, y).1 ^ 2) * F (d, y).1 (d, y).2‖ ∂μ‖ ≤ 4 * π * d ^ 2 * atLength T d * C
            grw [norm_of_nonneg (by positivity), mul_assoc _ _ C, ← (le d).2]
            --> ⊢ ∫ (y : X), ‖↑(4 * π * (d, y).1 ^ 2) * F (d, y).1 (d, y).2‖ ∂μ ≤ 4 * π * d ^ 2 * ∫ (x : X), ‖F d x‖ ∂μ
            simp [integral_const_mul, abs_of_pos pi_pos])⟩
  --> all : Integrable (fun p => ↑(4 * π * p.1 ^ 2) * F p.1 p.2) ((volume.restrict (Set.Ioi 0)).prod μ)
  have each (a) (_ : a ∈ range fine_count) := (le (fine_length a)).1.const_mul (fine_volume a)
  --> each : ∀ a ∈ range fine_count, Integrable (fun x => ↑(fine_volume a) * F (fine_length a) x) μ
  constructor <;> simp only [← integral_const_mul]
  --> ⊢ IntegrableOn (fun d => ∫ (a : X), ↑(4 * π * d ^ 2) * F d a ∂μ) (Set.Ioi 0) volume
  · exact all.integral_prod_left
  --> ⊢ ‖(∫ (d : ℝ) in Set.Ioi 0, ∫ (a : X), ↑(4 * π * d ^ 2) * F d a ∂μ) - ∑ x ∈ range fine_count, ∫ (a : X), ↑(fine_volume x) * F (fine_length x) a ∂μ‖ ≤ ∫ (x : X), E x ∂μ
  rw [integral_integral_swap all, ← integral_finsetSum _ each,
    ← integral_sub all.integral_prod_right (integrable_finsetSum _ each)]
  --> ⊢ ‖∫ (a : X), (∫ (x : ℝ) in Set.Ioi 0, ↑(4 * π * (x, a).1 ^ 2) * F (x, a).1 (x, a).2) - ∑ i ∈ range fine_count, ↑(fine_volume i) * F (fine_length i) a ∂μ‖ ≤ ∫ (x : X), E x ∂μ
  exact norm_integral_le_of_norm_le hE (h.mono fun _ => (·.2))

/-- The integral is at most the rule's sum plus its error. -/
theorem overLengths_le (h : RuleErrorLe f ε) :
    overLengths (fun d => (f d).re) ≤
      ∑ a ∈ range fine_count, fine_volume a * (f (fine_length a)).re + ε := by
  grw [← h.le, ← Complex.re_le_norm, Complex.sub_re, ← RCLike.re_to_complex,
    ← integral_re h.integrable]
  --> ⊢ (overLengths fun d => (f d).re) ≤ … + ((∫ (x : ℝ) in Set.Ioi 0, RCLike.re (↑(4 * π * x ^ 2) * f x)) - (∑ a ∈ range fine_count, ↑(fine_volume a) * f (fine_length a)).re)
  simp only [Complex.re_sum, RCLike.re_to_complex, Complex.re_ofReal_mul, add_sub_cancel,
    overLengths, le_rfl]

end RuleErrorLe

/-! ### The map from `t` to the length -/

/-- The length at a complex `t`. -/
def fineMap (t : ℂ) : ℂ :=
  fine_step * t + ∑ i ∈ range fine_waves, fine_amplitude i * (fine_pitch i * t).sin

/-- The derivative of the length with respect to `t`. -/
def fineSlope (t : ℂ) : ℂ :=
  fine_step + ∑ i ∈ range fine_waves, fine_amplitude i * fine_pitch i * (fine_pitch i * t).cos

theorem hasDerivAt_fineMap (t : ℂ) : HasDerivAt fineMap (fineSlope t) t :=
  (hasDerivAt_const_mul _).add (.fun_sum fun _ _ =>
    ((hasDerivAt_const_mul _).csin.const_mul _).congr_deriv (by ring))

theorem fineMap_ofReal (t : ℝ) : fineMap t = fine_map t := by simp [fineMap, fine_map]

theorem length_map_eq (x y : ℝ) :
    fineMap ⟨x, y⟩ = ofParts (length_map · x y) ∧
    fineSlope ⟨x, y⟩ = ofParts (length_slope · x y) := by
  simp [fineMap, fineSlope, ofParts, length_map, length_slope, sin_cos_eq_mk, Complex.ext_iff,
    strip_cosh_eq, strip_sinh_eq]

/-- The map is nearly linear along a short leg. -/
theorem fineMap_near (m v : ℂ) {s : ℝ} (hs : |s| ≤ 1) :
    letI slack := length_bend (|m.im| + |v.im|) * ‖v‖ ^ 2
    ‖fineSlope (m + s * v) * v - fineSlope m * v‖ ≤ slack ∧
    ‖fineMap (m + s * v) - s * (fineSlope m * v) - fineMap m‖ ≤ slack := by
  have change {φ φ' : ℂ → ℂ} {C s : ℝ} (h : ∀ t, HasDerivAt φ (φ' t) t)
      (le : ∀ s : ℝ, |s| ≤ 1 → ‖φ' s‖ ≤ C) (hs : |s| ≤ 1) : ‖φ s - φ 0‖ ≤ C :=
    ((convex_Icc (-1 : ℝ) 1).norm_image_sub_le_of_norm_hasDerivWithin_le (x := 0)
      (fun (t : ℝ) _ => (h t).comp_ofReal.hasDerivWithinAt) (fun (s : ℝ) h => le s (abs_le.2 h))
      ⟨by simp, by simp⟩ (abs_le.1 hs)).trans
      (mul_le_of_le_one_right ((norm_nonneg _).trans (le s hs)) (by simpa))
  have line (t : ℂ) := (hasDerivAt_mul_const (x := t) v).const_add m
  -- Bound the change of the slope by the second derivative, and integrate once more.
  --> line : ∀ (t : ℂ), HasDerivAt (fun x => m + x * v) v t
  suffices first : ∀ s : ℝ, |s| ≤ 1 →
      ‖fineSlope (m + s * v) * v - fineSlope m * v‖ ≤ length_bend (|m.im| + |v.im|) * ‖v‖ ^ 2 from
    ⟨first s hs, by
      --> first : ∀ (s : ℝ), |s| ≤ 1 → ‖fineSlope (m + ↑s * v) * v - fineSlope m * v‖ ≤ length_bend (|m.im| + |v.im|) * ‖v‖ ^ 2
      --> ⊢ ‖fineMap (m + ↑s * v) - ↑s * (fineSlope m * v) - fineMap m‖ ≤ length_bend (|m.im| + |v.im|) * ‖v‖ ^ 2
      simpa using change (fun t => ((hasDerivAt_fineMap _).comp t (line t)).fun_sub
        (hasDerivAt_mul_const (fineSlope m * v))) first hs⟩
  refine fun s hs => le_of_eq_of_le (by simp) (change (φ := fun t => fineSlope (m + t * v) * v)
    (fun t => ((HasDerivAt.fun_sum fun i _ => ((line t).const_mul _).ccos.const_mul _).const_add
      _).mul_const v) (fun s hs => ?_) hs)
  --> hs✝¹ : |s✝¹| ≤ 1;  hs✝ : |s✝| ≤ 1
  --> ⊢ ‖(∑ i ∈ range fine_waves, ↑(fine_amplitude i) * ↑(fine_pitch i) * (-Complex.sin (↑(fine_pitch i) * (m + ↑s * v)) * (↑(fine_pitch i) * v))) * v‖ ≤ …
  rw [length_bend, sum_mul, sum_mul, strip_cosh_eq]
  --> ⊢ ‖∑ i ∈ range fine_waves, … * v‖ ≤ ∑ i ∈ range fine_waves, |fine_amplitude i * fine_pitch i * fine_pitch i| * cosh (fine_pitch i * (|m.im| + |v.im|)) * ‖v‖ ^ 2
  refine norm_sum_le_of_le _ fun i _ => ?_
  --> i : ℕ;  x✝ : i ∈ range fine_waves
  --> ⊢ ‖↑(fine_amplitude i) * ↑(fine_pitch i) * (-Complex.sin (↑(fine_pitch i) * (m + ↑s * v)) * (↑(fine_pitch i) * v)) * v‖ ≤ |fine_amplitude i * fine_pitch i * fine_pitch i| * cosh (fine_pitch i * (|m.im| + |v.im|)) * ‖v‖ ^ 2
  grw [← (norm_sin_cos_le_cosh (z := fine_pitch i * (m + s * v)) ?_).1]
  --> ⊢ … ≤ … * ‖Complex.sin (↑(fine_pitch i) * (m + ↑s * v))‖ * ‖v‖ ^ 2
  · exact le_of_eq
      (by simp only [norm_mul, norm_neg, abs_mul, Complex.norm_real, norm_eq_abs]; /-> ⊢ |fine_amplitude i| * |fine_pitch i| * (… * (|fine_pitch i| * ‖v‖)) * ‖v‖ = |fine_amplitude i| * |fine_pitch i| * |fine_pitch i| * ‖Complex.sin (↑(fine_pitch i) * (m + ↑s * v))‖ * ‖v‖ ^ 2 -/ ring)
  --> ⊢ |(↑(fine_pitch i) * (m + ↑s * v)).im| ≤ |fine_pitch i * (|m.im| + |v.im|)|
  · simp only [Complex.im_ofReal_mul, Complex.add_im, abs_mul]
    --> ⊢ |fine_pitch i| * |m.im + s * v.im| ≤ |fine_pitch i| * ||m.im| + |v.im||
    grw [abs_add_le, abs_mul, hs, one_mul, ← le_abs_self (_ + _)]

/-! ### Routes -/

/-- The assertions of `Routes.py`, and those that it imports. -/
structure RouteChecks : Prop extends ModulusChecks where
  routes : 0 < fine_map fine_count ∧
    ∀ ρ < length_routes, (0 ≤ length_share ρ ∧ length_share ρ ≤ 1) ∧
      length_rise ρ length_legs = 0 ∧ length_lift ρ length_legs 1 = 0 ∧
      ∀ k < length_legs, 0 < length_rise ρ k
  legs : ∀ ρ < length_routes, ∀ k < length_legs + 1,
    (length_lift ρ k 0 < strip_heights ∧
      length_share ρ * length_height ρ k ≤ strip_height (length_lift ρ k 0)) ∧
    (length_lift ρ k 1 < strip_heights ∧
      (1 - length_share ρ) * length_height ρ k ≤ strip_height (length_lift ρ k 1)) ∧
    (length_chart ρ k < strip_charts ∧ strip_chart_function (length_chart ρ k) = 0 ∧
      length_height ρ k ≤ strip_chart_height (length_chart ρ k)) ∧
    (length_leg_row ρ k < length_rows ∧ length_height ρ k ≤ length_leg_row ρ k / 16) ∧
    length_span ρ k ≤ length_far ∧
    (length_span ρ k = 0 ∨
      length_span ρ k / 4 ≤ if k < length_legs then length_box ρ k 0 else fine_map fine_count)

/-- A vertex of a route. -/
def corner (ρ k : ℕ) : ℂ := ⟨length_run k, length_rise ρ k⟩

/-- The length lies within the bounds for a leg. -/
@[mk_iff]
structure InLegBox (ρ k : ℕ) (z : ℂ) : Prop where
  le_re : length_box ρ k 0 ≤ z.re
  re_le : |z.re| ≤ length_box ρ k 1
  im_le : |z.im| ≤ length_box ρ k 2

/-- The checker's bounds on a leg hold at each of its points. -/
theorem inLegBox {s : ℝ} (hs : s ∈ Set.Icc 0 1)
    (e : z = corner ρ k + s * (corner ρ (k + 1) - corner ρ k)) :
    InLegBox ρ k (fineMap z) ∧
    ‖fineSlope z * (corner ρ (k + 1) - corner ρ k)‖ ≤ length_box ρ k 3 := by
  have hs' : |2 * s - 1| ≤ 1 := by grind
  obtain ⟨first, second⟩ :=
    fineMap_near ((corner ρ k + corner ρ (k + 1)) / 2) ((corner ρ (k + 1) - corner ρ k) / 2) hs'
  --> first : ‖fineSlope ((corner ρ k + corner ρ (k + 1)) / 2 + ↑(2 * s - 1) * ((corner ρ (k + 1) - corner ρ k) / 2)) * ((corner ρ (k + 1) - corner ρ k) / 2) - fineSlope ((corner ρ k + corner ρ (k + 1)) / 2) * ((corner ρ (k + 1) - corner ρ k) / 2)‖ ≤ length_bend (|((corner ρ k + corner ρ (k + 1)) / 2).im| + |((corner ρ (k + 1) - corner ρ k) / 2).im|) * ‖(corner ρ (k + 1) - corner ρ k) / 2‖ ^ 2
  --> second : ‖fineMap ((corner ρ k + corner ρ (k + 1)) / 2 + ↑(2 * s - 1) * ((corner ρ (k + 1) - corner ρ k) / 2)) - ↑(2 * s - 1) * (fineSlope ((corner ρ k + corner ρ (k + 1)) / 2) * ((corner ρ (k + 1) - corner ρ k) / 2)) - fineMap ((corner ρ k + corner ρ (k + 1)) / 2)‖ ≤ length_bend (|((corner ρ k + corner ρ (k + 1)) / 2).im| + |((corner ρ (k + 1) - corner ρ k) / 2).im|) * ‖(corner ρ (k + 1) - corner ρ k) / 2‖ ^ 2
  rw [show _ / 2 + _ = z by rw [e]; push_cast; ring] at first second
  --> first : ‖fineSlope z * … - …‖ ≤ …;  second : ‖fineMap z - … - …‖ ≤ …
  rw [← mul_div_cancel₀ (_ - corner ρ k) two_ne_zero, mul_left_comm, norm_mul, Complex.norm_two]
  --> ⊢ InLegBox ρ k (fineMap z) ∧ 2 * ‖fineSlope z * ((corner ρ (k + 1) - corner ρ k) / 2)‖ ≤ length_box ρ k 3
  grw [← norm_sub_norm_le, norm_le_strip_modulus (fineSlope (_ / 2) * _)] at first
  --> first : ‖…‖ - strip_modulus (… * …).re (fineSlope … * …).im ≤ length_bend (|((corner ρ k + corner ρ (k + 1)) / 2).im| + |((corner ρ (k + 1) - corner ρ k) / 2).im|) * …
  have small (x : ℝ) := abs_le.1 ((abs_mul _ x).trans_le (mul_le_of_le_one_left (abs_nonneg x) hs'))
  --> small : ∀ (x : ℝ), -|x| ≤ (2 * s - 1) * x ∧ (2 * s - 1) * x ≤ |x|
  obtain ⟨re, im⟩ := And.intro (abs_le.1 ((Complex.abs_re_le_norm _).trans second))
    (abs_le.1 ((Complex.abs_im_le_norm _).trans second))
  generalize ‖fineSlope z * _‖ = n at first ⊢
  --> n : ℝ
  --> first : n - strip_modulus (fineSlope ((corner ρ k + corner ρ (k + 1)) / 2) * ((corner ρ (k + 1) - corner ρ k) / 2)).re (fineSlope ((corner ρ k + corner ρ (k + 1)) / 2) * ((corner ρ (k + 1) - corner ρ k) / 2)).im ≤ length_bend (|((corner ρ k + corner ρ (k + 1)) / 2).im| + |((corner ρ (k + 1) - corner ρ k) / 2).im|) * ‖(corner ρ (k + 1) - corner ρ k) / 2‖ ^ 2
  --> ⊢ InLegBox ρ k (fineMap z) ∧ 2 * n ≤ length_box ρ k 3
  simp only [Complex.div_ofNat, corner, Complex.add_re, Complex.add_im, Complex.sub_re,
    Complex.sub_im, length_map_eq, ofParts, ← strip_product_eq, Complex.re_ofReal_mul,
    Complex.im_ofReal_mul, Complex.sq_norm, Complex.normSq_mk, ← sq] at first re im
  simp (disch := decide) only [inLegBox_iff, length_box, ite_eq_left, ite_eq_right, Nat.reduceSub,
    abs_le]
  generalize strip_product 0 _ _ _ _ = a, strip_product 1 _ _ _ _ = b, length_map 0 _ _ = x,
    length_map 1 _ _ = y at *
  --> a b x y : ℝ
  --> first : n - strip_modulus a b ≤ length_bend (|(length_rise ρ k + length_rise ρ (k + 1)) / 2| + |(length_rise ρ (k + 1) - length_rise ρ k) / 2|) * (((length_run (k + 1) - length_run k) / 2) ^ 2 + ((length_rise ρ (k + 1) - length_rise ρ k) / 2) ^ 2)
  --> ⊢ (long)
  and_intros <;> linarith [small a, small b, abs_le.1 (le_refl |x|), abs_le.1 (le_refl |y|)]

namespace RouteChecks

variable (H : RouteChecks) (hρ : ρ < length_routes)
include H hρ

/-- The waves of the rule are small on each leg. -/
theorem norm_halfComb_leg {s : ℝ} (hk : k < length_legs) (hs : s ∈ Set.Icc 0 1)
    (e : z = corner ρ k + s * (corner ρ (k + 1) - corner ρ k)) (M : ℕ) :
    letI fall := 2 * π * min (length_rise ρ k) (length_rise ρ (k + 1))
    ‖halfComb M z‖ ≤ if k < 2 * fine_count then sharp_geometric fall 1 else exp (-fall) := by
  obtain ⟨-, stop, -, pos⟩ := H.routes.2 ρ hρ
  --> stop : length_rise ρ length_legs = 0;  pos : ∀ k < length_legs, 0 < length_rise ρ k
  have low : min (length_rise ρ k) (length_rise ρ (k + 1)) ≤ z.im := by
    simpa [e, corner] using
      (convex_Ici (min (length_rise ρ k) (length_rise ρ (k + 1)))).add_smul_sub_mem
        (Set.mem_Ici.2 (min_le_left ..)) (Set.mem_Ici.2 (min_le_right ..)) hs
  split_ifs with h
  --> h : k < 2 * fine_count
  --> ⊢ ‖halfComb M z‖ ≤ sharp_geometric (2 * π * min (length_rise ρ k) (length_rise ρ (k + 1))) 1
  · exact norm_halfComb_le M (lt_min (pos k hk) (pos _ (by unfold length_legs; omega))) low
  --> h : ¬k < 2 * fine_count
  --> ⊢ ‖halfComb M z‖ ≤ rexp (-(2 * π * min (length_rise ρ k) (length_rise ρ (k + 1))))
  · rw [not_lt] at h
    --> h : 2 * fine_count ≤ k
    grw [low, norm_halfComb_le_between M fine_count
      (by simp [e, corner, length_run, h, h.trans k.le_succ]) (le_trans (by grind) low)]

variable {F : ℂ → ℂ} {P : ℕ → ℝ} (hF : Differentiable ℂ F) (even : ∀ z, F (-z) = F z)
  (le : ∀ k < length_legs, ∀ z, InLegBox ρ k z → ‖F z‖ ≤ P k)
include hF even le

/-- The error up to the end of the rule. -/
theorem norm_rule_le :
    ‖(∫ d in 0..fine_map fine_count, (4 * π * d ^ 2 : ℝ) * F d) -
        ∑ a ∈ range fine_count, fine_volume a * F (fine_length a)‖ ≤
      ∑ k ∈ range length_legs, length_weight ρ k * P k := by
  have hG : Differentiable ℂ fun z => 4 * π * z ^ 2 * F z := by fun_prop
  have hg : Differentiable ℂ fun t => 4 * π * fineMap t ^ 2 * F (fineMap t) * fineSlope t := by
    unfold fineMap fineSlope; /-> ⊢ Differentiable ℂ fun t => 4 * ↑π * (↑fine_step * t + ∑ i ∈ range fine_waves, ↑(fine_amplitude i) * Complex.sin (↑(fine_pitch i) * t)) ^ 2 * F (↑fine_step * t + ∑ i ∈ range fine_waves, ↑(fine_amplitude i) * Complex.sin (↑(fine_pitch i) * t)) * (↑fine_step + ∑ i ∈ range fine_waves, ↑(fine_amplitude i) * ↑(fine_pitch i) * Complex.cos (↑(fine_pitch i) * t)) -/ fun_prop
  have area (k) (hk : k < length_legs) (z) (h : InLegBox ρ k z) :
      ‖4 * π * z ^ 2 * F z‖ ≤ 4 * π * (length_box ρ k 1 ^ 2 + length_box ρ k 2 ^ 2) * P k := by
    grw [← le k hk z h, ← h.re_le, ← h.im_le]
    --> ⊢ ‖4 * ↑π * z ^ 2 * F z‖ ≤ 4 * π * (|z.re| ^ 2 + |z.im| ^ 2) * ‖F z‖
    simp [Complex.sq_norm, Complex.normSq_apply, ← sq, abs_of_pos pi_pos]
  have mirror (t) : fineMap (-t) = -fineMap t ∧ fineSlope (-t) = fineSlope t ∧
      fineMap (conj t) = conj (fineMap t) ∧ fineSlope (conj t) = conj (fineSlope t) := by
    simp [fineMap, fineSlope, ← Complex.sin_conj, ← Complex.cos_conj, add_comm]
  have rule := norm_midpoint_le_polygon hg (by simp [mirror, even]) (t := corner ρ)
    (N := fine_count) (K := length_legs) (by simp [corner, length_run])
    (Complex.ext (by simp [corner, length_run, length_legs]) (H.routes.2 ρ hρ).2.1)
    fun k hk s hs z e =>
      have h := inLegBox hs e
      ⟨H.norm_halfComb_leg hρ hk hs e,
        (congrArg _ (mul_assoc ..)).trans_le (norm_mul_le_of_le (area k hk _ h.1) h.2),
        (congrArg _ (mul_assoc ..)).trans_le (norm_mul_le_of_le
          (area k hk _ (by simpa [inLegBox_iff, mirror] using h.1)) (by simpa [mirror] using h.2))⟩
  -- Change the variable back from `t` to the length.
  refine le_of_eq_of_le (congrArg _ (congrArg₂ _ ?_ (sum_congr rfl fun a _ => ?_)))
    (rule.trans_eq (sum_congr rfl fun k _ => by simp only [length_weight]; /-> k : ℕ;  x✝ : k ∈ range length_legs  ⊢ (long) -/ ring))
  --> ⊢ ∫ (d : ℝ) in 0..fine_map ↑fine_count, ↑(4 * π * d ^ 2) * F ↑d = ∫ (x : ℝ) in 0..↑fine_count, 4 * ↑π * fineMap ↑x ^ 2 * F (fineMap ↑x) * fineSlope ↑x
  · obtain ⟨Φ, hΦ⟩ := hG.isExactOn_univ
    --> Φ : ℂ → ℂ;  hΦ : ∀ z ∈ Set.univ, HasDerivAt Φ ((fun z => 4 * ↑π * z ^ 2 * F z) z) z
    push_cast
    --> ⊢ ∫ (d : ℝ) in 0..fine_map ↑fine_count, 4 * ↑π * ↑d ^ 2 * F ↑d = …
    rw [intervalIntegral.integral_eq_sub_of_hasDerivAt (fun (d : ℝ) _ => (hΦ d trivial).comp_ofReal)
        ((hG.continuous.comp Complex.continuous_ofReal).intervalIntegrable ..),
      intervalIntegral.integral_eq_sub_of_hasDerivAt
        (fun (t : ℝ) _ => ((hΦ _ trivial).comp _ (hasDerivAt_fineMap t)).comp_ofReal)
        ((hg.continuous.comp Complex.continuous_ofReal).intervalIntegrable ..)]
    --> ⊢ Φ ↑(fine_map ↑fine_count) - Φ ↑0 = (Φ ∘ fineMap) ↑↑fine_count - (Φ ∘ fineMap) ↑0
    simp [fineMap, fine_map]
  --> a : ℕ;  x✝ : a ∈ range fine_count
  --> ⊢ … = 4 * ↑π * fineMap (1 / 2 + ↑a) ^ 2 * F (fineMap (1 / 2 + ↑a)) * fineSlope (1 / 2 + ↑a)
  · push_cast [fine_volume, fine_length, ← fineMap_ofReal, fineSlope]; /-> ⊢ 4 * ↑π * fineMap (1 / 2 + ↑a) ^ 2 * (↑fine_step + ∑ x ∈ range fine_waves, ↑(fine_amplitude x) * ↑(fine_pitch x) * Complex.cos (↑(fine_pitch x) * (1 / 2 + ↑a))) * F (fineMap (1 / 2 + ↑a)) = … * (↑fine_step + ∑ i ∈ range fine_waves, ↑(fine_amplitude i) * ↑(fine_pitch i) * Complex.cos (↑(fine_pitch i) * (1 / 2 + ↑a))) -/ ring

/-- **The error of the rule**, from bounds along a route and on the real lengths beyond it. -/
theorem ruleErrorLe {T : Taper} {t : ℝ} (ht : 0 ≤ t)
    (tail : ∀ d ≥ fine_map fine_count, ‖F d‖ ≤ atLength T d * t) :
    RuleErrorLe (F ·) (∑ k ∈ range length_legs, length_weight ρ k * P k +
      T.mass (1 / 4) (length_span ρ length_legs) * t) := by
  have pos := H.routes.1.le
  --> pos : 0 ≤ fine_map ↑fine_count
  have span : length_span ρ length_legs * (1 / 4) ≤ fine_map fine_count := by
    obtain h | h := (H.legs ρ hρ _ length_legs.lt_succ_self).2.2.2.2.2 <;> simp_all [div_eq_mul_inv]
  obtain ⟨hi, mass⟩ := overLengths_taper T (length_span ρ length_legs) fun _ _ => rfl
  --> hi : HasLengths fun x => if ↑(length_span ρ length_legs) * (1 / 4) ≤ x then atLength T x else 0
  --> mass : (overLengths fun x => if ↑(length_span ρ length_legs) * (1 / 4) ≤ x then atLength T x else 0) ≤ T.mass (1 / 4) (length_span ρ length_legs)
  have hc : Continuous fun d : ℝ => (4 * π * d ^ 2 : ℝ) * F d := by have := hF.continuous; /-> this : Continuous F -/ fun_prop
  have sub := Set.Ioi_subset_Ioi pos
  --> sub : Set.Ioi (fine_map ↑fine_count) ⊆ Set.Ioi 0
  have far : ∀ᵐ d ∂volume.restrict (.Ioi (fine_map fine_count)), ‖(4 * π * d ^ 2 : ℝ) * F d‖ ≤
      4 * π * d ^ 2 * (if length_span ρ length_legs * (1 / 4) ≤ d then atLength T d else 0) * t :=
    ae_restrict_of_forall_mem measurableSet_Ioi fun d (hd : _ < d) => by
      --> d : ℝ;  hd : fine_map ↑fine_count < d
      --> ⊢ ‖↑(4 * π * d ^ 2) * F ↑d‖ ≤ (4 * π * d ^ 2 * if ↑(length_span ρ length_legs) * (1 / 4) ≤ d then atLength T d else 0) * t
      grw [ite_eq_left (span.trans hd.le), norm_mul, Complex.norm_of_nonneg (by positivity),
        tail d hd.le, ← mul_assoc]
  have outer := ((hi.mono_set sub).mul_const t).mono' hc.aestronglyMeasurable far
  --> outer : Integrable (fun d => ↑(4 * π * d ^ 2) * F ↑d) (volume.restrict (Set.Ioi (fine_map ↑fine_count)))
  constructor <;> rw [← Set.Ioc_union_Ioi_eq_Ioi pos]
  --> ⊢ IntegrableOn (fun d => ↑(4 * π * d ^ 2) * F ↑d) (Set.Ioc 0 (fine_map ↑fine_count) ∪ Set.Ioi (fine_map ↑fine_count)) volume
  · exact hc.integrableOn_Ioc.union outer
  --> ⊢ ‖(∫ (d : ℝ) in Set.Ioc 0 (fine_map ↑fine_count) ∪ Set.Ioi (fine_map ↑fine_count), ↑(4 * π * d ^ 2) * F ↑d) - ∑ a ∈ range fine_count, ↑(fine_volume a) * F ↑(fine_length a)‖ ≤ … + …
  grw [setIntegral_union Set.Ioc_disjoint_Ioi_same measurableSet_Ioi hc.integrableOn_Ioc outer,
    add_sub_right_comm, norm_add_le, ← intervalIntegral.integral_of_le pos,
    H.norm_rule_le hρ hF even le, norm_integral_le_of_norm_le ((hi.mono_set sub).mul_const t) far,
    integral_mul_const, ← mass]
  --> ⊢ … + (∫ (a : ℝ) in Set.Ioi (fine_map ↑fine_count), 4 * π * a ^ 2 * (fun x => if ↑(length_span ρ length_legs) * (1 / 4) ≤ x then atLength T x else 0) a) * t ≤ ∑ k ∈ range length_legs, length_weight ρ k * P k + (overLengths fun x => if ↑(length_span ρ length_legs) * (1 / 4) ≤ x then atLength T x else 0) * t
  gcongr
  --> ⊢ ∫ (a : ℝ) in Set.Ioi (fine_map ↑fine_count), … ≤ overLengths …
  exact setIntegral_mono_set hi
    (.of_forall fun d => mul_nonneg (by positivity) (ite_nonneg T.eval_nonneg le_rfl))
    sub.eventuallyLE

end RouteChecks

end Jellium.Sharp

end

end Jellium.Upper.Sharp.Lengths.Rule

section Jellium.Upper.Sharp.Lengths.Charges

/-!
# The charge of a complex dipole, in space

We integrate a function against the two tips and the cloud. The result is entire, and vanishes for a
constant. So it is bounded by the modulus of the charge, or by its first moment and a Lipschitz
constant.

The move turns a dipole into this charge. With its kernel `δ + w`, the *tips* are the point charges
at the ends, and the *cloud* is the product of the two `w`. The total vanishes because the move is
unitary.

## Main statements

* `onCharge_sub`: neutrality.
* `norm_onCharge_le` and `norm_onCharge_le_moment`: the two bounds.
-/

open MeasureTheory Real Finset Numerics Jellium.Math Jellium.Kick Jellium.Growth Jellium.Dipoles
open scoped Shortcuts ComplexConjugate

noncomputable section

namespace Jellium.Sharp

/-- The continuation of the conjugate kernel. -/
def mirrorKernel (p : ComplexPoint) : ℂ := conj (dataMove.complexKernel (star p))

/-- The dipole with the vector `x`, of which its first end has the share `s`. -/
def sharedEnds (s : ℝ) (x : ComplexPoint) : ComplexEnds := ((s : ℂ) • x, (s - 1 : ℂ) • x)

/-- The dipole that is centred at the origin. -/
abbrev evenEnds : ComplexPoint → ComplexEnds := sharedEnds 2⁻¹

/-- The density of the cloud of the centred dipole with the complex vector `x`. -/
def cloudDensity (x : ComplexPoint) (t : Space) : ℂ :=
  dataMove.complexKernel (ofSpace t - (evenEnds x).1) * mirrorKernel (ofSpace t - (evenEnds x).2)

/-- The integral of `φ` against the cloud of a centred dipole, and against its tips times `a`. -/
def onCharge (a : ℂ) (x : ComplexPoint) (φ : ComplexPoint → ℂ) : ℂ :=
  (∫ t, cloudDensity x t * φ (ofSpace t)) +
    a * (mirrorKernel x * φ (evenEnds x).1 + dataMove.complexKernel x * φ (evenEnds x).2)

variable {s M : ℝ} {c o : ℕ} {x : ComplexPoint} {φ : ComplexPoint → ℂ} (z : ℂ) (v : Space) (n : Dir)

@[simp] theorem mirrorKernel_ofSpace : mirrorKernel (ofSpace v) = conj (dataMove.kernel v) := by
  simp [mirrorKernel, star_ofSpace]

@[fun_prop] theorem differentiable_sharedEnds : Differentiable ℂ (sharedEnds s) := by
  unfold sharedEnds; /-> ⊢ Differentiable ℂ fun x => (↑s • x, (↑s - 1) • x) -/ fun_prop

theorem sharedEnds_ofSpace : sharedEnds s (ofSpace v) = ofDipole (s • v, (s - 1) • v) := by
  simp [sharedEnds, ofDipole, ofSpace_smul]

theorem evenEnds_ofSpace : evenEnds (ofSpace v) = ofDipole (centred v) := by
  norm_num [evenEnds, sharedEnds_ofSpace, centred]

theorem sharedEnds_smul :
    sharedEnds s (z • ofSpace v) = ((s * z) • ofSpace v, ((s - 1) * z) • ofSpace v) := by
  simp only [sharedEnds, mul_smul]

theorem re_sharedEnds :
    (sharedEnds s (z • ofSpace v)).2.re = (sharedEnds s (z • ofSpace v)).1.re + -z.re • v := by
  simp [sharedEnds_smul, -neg_smul]; /-> ⊢ ((s - 1) * z.re) • v = (s * z.re) • v + -z.re • v -/ module

theorem norm_im_sharedEnds :
    ‖(sharedEnds s (z • ofSpace n)).1.im‖ = |s| * |z.im| ∧
    ‖(sharedEnds s (z • ofSpace n)).2.im‖ = |1 - s| * |z.im| := by
  simp [sharedEnds_smul, Dir.norm_smul, abs_sub_comm]

theorem norm_im_evenEnds :
    ‖(evenEnds (z • ofSpace n)).1.im‖ = 2⁻¹ * |z.im| ∧
    ‖(evenEnds (z • ofSpace n)).2.im‖ = 2⁻¹ * |z.im| := by
  norm_num [evenEnds, norm_im_sharedEnds]

theorem length_smul_dir :
    (z • ofSpace n).length = (z ^ 2) ^ (2⁻¹ : ℂ) ∧ (z • ofSpace n).length.re = |z.re| := by
  have e : (z • ofSpace n).dot (z • ofSpace n) = z ^ 2 := by
    simp [ComplexPoint.dot_eq, inner_smul_left, inner_smul_right, -inner_self_eq_norm_sq_to_K,
      real_inner_self_eq_norm_sq n.1, sq, Complex.ext_iff, mul_comm]
  refine ⟨by rw [ComplexPoint.length, e], ?_⟩
  --> ⊢ (z • ofSpace ↑n).length.re = |z.re|
  rw [← abs_of_nonneg (ComplexPoint.re_length_nonneg _)]
  --> ⊢ |(z • ofSpace ↑n).length.re| = |z.re|
  obtain h | h := sq_eq_sq_iff_eq_or_eq_neg.1 ((ComplexPoint.length_sq _).trans e) <;> simp [h]

/-- A plane wave gives the Fourier transform of the charge. -/
theorem onCharge_fourierWave (q : Space) :
    onCharge 1 (ofSpace v) (fourierWave q ·.re) = dataMove.charge v q := by
  simp only [onCharge, cloudDensity, evenEnds_ofSpace, ofDipole, ← ofSpace_sub,
    mirrorKernel_ofSpace, centred, Move.complexKernel_ofSpace, ComplexPoint.re_ofSpace, one_mul]
  --> ⊢ (∫ (t : Space), dataMove.kernel (t - 2⁻¹ • v) * (starRingEnd ℂ) (dataMove.kernel (t - -(2⁻¹ • v))) * fourierWave q t) + ((starRingEnd ℂ) (dataMove.kernel v) * fourierWave q (2⁻¹ • v) + dataMove.kernel v * fourierWave q (-(2⁻¹ • v))) = dataMove.charge v q
  rw [dataMove.charge_eq, add_comm, dataMove.cloud_eq,
    ← integral_sub_right_eq_self _ ((2⁻¹ : ℝ) • v)]
  --> ⊢ … + … + ∫ (x : Space), dataMove.kernel (x - 2⁻¹ • v - 2⁻¹ • v) * (starRingEnd ℂ) (dataMove.kernel (x - 2⁻¹ • v - -(2⁻¹ • v))) * fourierWave q (x - 2⁻¹ • v) ∂volume = dataMove.tips v q + ∫ (z : Space), fourierWave q (z - 2⁻¹ • v) * ((starRingEnd ℂ) (dataMove.kernel z) * dataMove.kernel (z - v))
  refine congrArg _ (integral_congr_ae (.of_forall fun t => ?_))
  --> t : Space  ⊢ (fun x => …) t = (fun z => …) t
  norm_num [sub_sub, ← add_smul]; /-> ⊢ dataMove.kernel (t - v) * (starRingEnd ℂ) (dataMove.kernel t) * fourierWave q (t - (1 / 2) • v) = fourierWave q (t - (1 / 2) • v) * ((starRingEnd ℂ) (dataMove.kernel t) * dataMove.kernel (t - v)) -/ ring

/-- The modulus of the tips (part 0), the cloud (1) or both (2), or their first moment (3), at the
length `z` and height `c`, if each tip is at most `w`. -/
def chargeModulus (part c : ℕ) (z : ℂ) (w : ℝ) : ℝ :=
  (if part = 0 then 0 else atLength (momentTaper (part / 3) c) z.re) +
    (if part = 1 then 0 else if part = 3 then |z.re| + |z.im| else 2) * w

/-- Both tips of a dipole of length `z` are at most `w`. -/
def TipsLe (z : ℂ) (w : ℝ) : Prop :=
  ∀ n : Dir, ‖mirrorKernel (z • ofSpace n)‖ ≤ w ∧ ‖dataMove.complexKernel (z • ofSpace n)‖ ≤ w

theorem TipsLe.modulus_nonneg {part c : ℕ} {z : ℂ} {w : ℝ} (h : TipsLe z w) :
    0 ≤ chargeModulus part c z w :=
  add_nonneg (ite_nonneg le_rfl (Taper.eval_nonneg _))
    (mul_nonneg (by positivity) ((norm_nonneg _).trans (h Dir.up).1))

theorem tipsLe_ofReal (d : ℝ) : TipsLe d ‖dataMove.kernel (d • Dir.up)‖ := fun n => by
  --> ⊢ ‖mirrorKernel (↑d • ofSpace ↑n)‖ ≤ ‖dataMove.kernel (d • ↑Dir.up)‖ ∧ ‖dataMove.complexKernel (↑d • ofSpace ↑n)‖ ≤ ‖dataMove.kernel (d • ↑Dir.up)‖
  simp only [← ofSpace_smul, mirrorKernel_ofSpace, Move.complexKernel_ofSpace,
    dataMove.kernel_smul d n, Complex.norm_conj, le_rfl, and_self]

namespace ModulusChecks

variable (H : ModulusChecks)
include H

/-! ### Analyticity and neutrality -/

theorem differentiable_mirrorKernel : Differentiable ℂ mirrorKernel := fun _ =>
  (H.move.low.differentiable_complexKernel _).comp_semilinear₂ (starL ℂ).toContinuousLinearMap
    (starL ℂ).toContinuousLinearMap

theorem kernel_axis :
    mirrorKernel (z • ofSpace n) = mirrorKernel (z • ofSpace Dir.up) ∧
    dataMove.complexKernel (z • ofSpace n) = dataMove.complexKernel (z • ofSpace Dir.up) := by
  simp only [mirrorKernel, star_smul, star_ofSpace, H.move.low.complexKernel_radial,
    (length_smul_dir _ _).1, and_self]

/-- The density of the cloud is entire in the ends of the dipole. -/
theorem isEntireField_cloudDensity : IsEntireField cloudDensity := by
  have field := H.move.low.isEntireField_kernel
  --> field : IsEntireField fun p t => dataMove.complexKernel (ofSpace t - p)
  obtain ⟨C, hC, le⟩ := field.bounded
  --> C : ComplexPoint → ℝ;  hC : Continuous C
  --> le : ∀ (x : ComplexPoint) (t : Space), ‖dataMove.complexKernel (ofSpace t - x)‖ ≤ C x
  have hd := H.differentiable_mirrorKernel
  --> hd : Differentiable ℂ mirrorKernel
  have first := field.comp (differentiable_sharedEnds (s := 2⁻¹)).fst
  --> first : IsEntireField fun x t => dataMove.complexKernel (ofSpace t - (sharedEnds 2⁻¹ x).1)
  exact first.of_le
    (fun x => (first.measurable x).mul (hd.continuous.comp (by fun_prop)).measurable)
    (fun t => (first.differentiable t).mul (by fun_prop))
    (hC.comp (differentiable_sharedEnds (s := 2⁻¹)).continuous.snd.star)
    fun x t => norm_mul_le_of_le le_rfl (by simpa [mirrorKernel, star_ofSpace] using le _ t)

/-- The integral is entire in the dipole and a parameter. -/
theorem differentiable_onCharge {φ : ComplexPoint × ComplexPoint → ComplexPoint → ℂ}
    {C : ComplexPoint × ComplexPoint → ℝ} (a : ℂ) (hφ : Differentiable ℂ fun p : _ × _ => φ p.1 p.2)
    (hC : Continuous C) (le : ∀ p t, ‖φ p (ofSpace t)‖ ≤ C p) :
    Differentiable ℂ fun p : ComplexPoint × ComplexPoint => onCharge a p.1 (φ p) := by
  have field := H.isEntireField_cloudDensity.comp (differentiable_fst (F := ComplexPoint))
  --> field : IsEntireField fun x => cloudDensity x.1
  obtain ⟨_, _, _⟩ := And.intro H.differentiable_mirrorKernel
    (And.intro H.move.low.differentiable_complexKernel hφ.continuous)
  --> left✝¹ : Differentiable ℂ mirrorKernel;  left✝ : Differentiable ℂ dataMove.complexKernel
  --> right✝ : Continuous fun p => φ p.1 p.2
  exact .add (IsEntireField.differentiable_integral <|
    field.of_le (fun p => (field.measurable p).fun_mul (Continuous.measurable (by fun_prop)))
      (fun t => (field.differentiable t).fun_mul (by fun_prop)) hC
      fun p t => norm_mul_le_of_le le_rfl (le p t)) (by fun_prop)

theorem onCharge_sub_mul {ψ : ComplexPoint → ℂ} {N : ℝ} (a : ℂ) (hφ : Continuous φ)
    (le : ∀ t, ‖φ (ofSpace t)‖ ≤ M) (hψ : Continuous ψ) (le' : ∀ t, ‖ψ (ofSpace t)‖ ≤ N) :
    onCharge 1 x φ - a * onCharge 1 x ψ = onCharge 1 x fun p => φ p - a * ψ p := by
  have hi := H.isEntireField_cloudDensity.integrable x
  --> hi : Integrable (cloudDensity x) volume
  simp only [onCharge, mul_sub, mul_left_comm _ a]
  rw [integral_sub (hi.mul_bdd (by fun_prop) (.of_forall le))
    ((hi.mul_bdd (by fun_prop) (.of_forall le')).const_mul a), integral_const_mul]
  ring

/-- **The charge is neutral**, also for complex ends. -/
theorem onCharge_sub (hφ : Continuous φ) (le : ∀ t, ‖φ (ofSpace t)‖ ≤ M) :
    onCharge 1 x (φ · - z) = onCharge 1 x φ := by
  have zero : onCharge 1 x (fun _ => 1) = 0 := eq_of_ofSpace (f := (onCharge 1 · fun _ => 1))
    ((H.differentiable_onCharge (φ := fun _ _ => 1) 1 (by fun_prop) continuous_const
      fun _ _ => le_rfl).comp (f := (·, 0)) (by fun_prop)) (differentiable_const 0)
    (fun v => by simpa [fourierWave, dataMove.charge_zero] using onCharge_fourierWave v 0) x
  --> zero : (onCharge 1 x fun x => 1) = 0
  simpa [zero] using
    (H.onCharge_sub_mul (x := x) z hφ le (continuous_const (y := 1)) fun _ => le_rfl).symm

/-- The integral of a mixture of plane waves is that mixture of the charge's Fourier transform. -/
theorem onCharge_waves {X : Type} [MeasurableSpace X] {μ : Measure X} [SFinite μ] {g : X → ℂ}
    {q : X → Space} (hg : Integrable g μ) (hq : Measurable q)
    (e : ∀ t, φ (ofSpace t) = ∫ x, g x * fourierWave (q x) t ∂μ) :
    onCharge 1 (ofSpace v) φ = ∫ x, g x * dataMove.charge v (q x) ∂μ := by
  have both := ((H.isEntireField_cloudDensity.integrable (ofSpace v)).mul_prod hg).mul_bdd
    (g := fun p => fourierWave (q p.2) p.1)
    (Measurable.aestronglyMeasurable (by unfold fourierWave; /-> ⊢ Measurable fun p => Complex.exp (↑(-inner ℝ (q p.2) p.1) * Complex.I) -/ fun_prop))
    (.of_forall fun _ => (norm_fourierWave ..).le)
  --> both : Integrable (fun x => cloudDensity (ofSpace v) x.1 * g x.2 * fourierWave (q x.2) x.1) (volume.prod μ)
  have tip (c t) := (hg.mul_bdd (g := fun x => fourierWave (q x) t)
    (Measurable.aestronglyMeasurable (by unfold fourierWave; /-> c : ℂ;  t : Space  ⊢ Measurable fun x => Complex.exp (↑(-inner ℝ (q x) t) * Complex.I) -/ fun_prop))
    (.of_forall fun _ => (norm_fourierWave ..).le)).const_mul c
  --> tip : ∀ (c : ℂ) (t : Space), Integrable (fun x => c * (g x * fourierWave (q x) t)) μ
  simp only [mul_assoc] at both
  --> both : Integrable (fun x => cloudDensity (ofSpace v) x.1 * (g x.2 * fourierWave (q x.2) x.1)) (volume.prod μ)
  simp only [← onCharge_fourierWave, onCharge, evenEnds_ofSpace, ofDipole, e, one_mul, mul_add,
    ← integral_const_mul, ComplexPoint.re_ofSpace, mul_left_comm (g _) _ (fourierWave ..)]
  rw [integral_add both.integral_prod_right ((tip ..).fun_add (tip ..)),
    integral_add (tip ..) (tip ..), integral_integral_swap both]

variable {z} {w : ℝ}

/-! ### Bounds -/

theorem chargeModulus_le_whole (d : ℝ) {part : ℕ} (h : part < 4) :
    chargeModulus part 0 d ‖dataMove.kernel (d • Dir.up)‖ ≤ atLength (wholeTaper (part / 3)) d := by
  have tip := H.le_kernelTaper (H.strips.atHeight_ofSpace (d • Dir.up)) (by omega : part / 3 ≤ 1)
  --> tip : ‖(ofSpace (d • ↑Dir.up)).re‖ ^ (part / 3) * ‖dataMove.complexKernel (ofSpace (d • ↑Dir.up))‖ ≤ (kernelTaper (part / 3) 0).eval (1 / 4) (ofSpace (d • ↑Dir.up)).re
  rw [ComplexPoint.re_ofSpace] at tip
  --> tip : ‖d • ↑Dir.up‖ ^ (part / 3) * … ≤ (kernelTaper (part / 3) 0).eval (1 / 4) (d • ↑Dir.up)
  grw [atLength, ← le_wholeTaper, ← tip]
  --> ⊢ … ≤ (momentTaper (part / 3) 0).eval (1 / 4) (d • ↑Dir.up) + ↑(2 - part / 3) * (‖d • ↑Dir.up‖ ^ (part / 3) * ‖dataMove.complexKernel (ofSpace (d • ↑Dir.up))‖)
  interval_cases part <;> simp [chargeModulus, atLength, Dir.norm_smul, Taper.eval_nonneg]

variable (hc : c < strip_heights) (hz : 2⁻¹ * |z.im| ≤ strip_height c)
include hc hz

/-- The absolute charge of the cloud (`o = 0`), and its first moment about the first end (`o =
1`). -/
theorem integralLe_cloudDensity (ho : o ≤ 1) :
    IntegralLe
      (fun t => ‖cloudDensity (z • ofSpace n) t‖ * ‖t - (evenEnds (z • ofSpace n)).1.re‖ ^ o)
      (atLength (momentTaper o c) z.re) := by
  obtain ⟨e, e'⟩ := norm_im_evenEnds z n
  --> e : ‖(evenEnds (z • ofSpace ↑n)).1.im‖ = 2⁻¹ * |z.im|
  --> e' : ‖(evenEnds (z • ofSpace ↑n)).2.im‖ = 2⁻¹ * |z.im|
  refine ((H.integralLe_cloud ⟨hc, e.trans_le hz⟩ (AtHeight.star ⟨hc, e'.trans_le hz⟩) ho).mono
    (Taper.eval_congr _ (by simp [evenEnds, re_sharedEnds, Dir.norm_smul])).le).of_le
    fun t => le_of_eq ?_
  --> t : Space
  --> ⊢ … = ‖t - (evenEnds (z • ofSpace ↑n)).1.re‖ ^ o * ‖dataMove.complexKernel (ofSpace t - (evenEnds (z • ofSpace ↑n)).1)‖ * ‖dataMove.complexKernel (ofSpace t - star (evenEnds (z • ofSpace ↑n)).2)‖
  simp only [cloudDensity, mirrorKernel, norm_mul, Complex.norm_conj, star_sub, star_ofSpace]
  --> ⊢ … * … * ‖t - (evenEnds (z • ofSpace ↑n)).1.re‖ ^ o = ‖t - (evenEnds (z • ofSpace ↑n)).1.re‖ ^ o * ‖dataMove.complexKernel (ofSpace t - (evenEnds (z • ofSpace ↑n)).1)‖ * ‖dataMove.complexKernel (ofSpace t - star (evenEnds (z • ofSpace ↑n)).2)‖
  ring

theorem norm_integral_cloud_le (ho : o ≤ 1) (hM : 0 ≤ M)
    (le : ∀ t, ‖φ (ofSpace t)‖ ≤ ‖t - (evenEnds (z • ofSpace n)).1.re‖ ^ o * M) :
    ‖∫ t, cloudDensity (z • ofSpace n) t * φ (ofSpace t)‖ ≤
      atLength (momentTaper o c) z.re * M := by
  obtain ⟨G, hG, above, total⟩ := H.integralLe_cloudDensity n hc hz ho
  --> G : Space → ℝ;  hG : Integrable G volume
  --> above : ∀ (t : Space), (fun t => ‖cloudDensity (z • ofSpace ↑n) t‖ * ‖t - (evenEnds (z • ofSpace ↑n)).1.re‖ ^ o) t ≤ G t
  --> total : ∫ (t : Space), G t ≤ atLength (momentTaper o c) z.re
  grw [← total, ← integral_mul_const]
  --> ⊢ ‖∫ (t : Space), cloudDensity (z • ofSpace ↑n) t * φ (ofSpace t)‖ ≤ ∫ (a : Space), G a * M
  exact norm_integral_le_of_norm_le (hG.mul_const M)
    (.of_forall fun t => by grw [norm_mul, le, ← above t, mul_assoc])

variable (hw : TipsLe z w)
include hw

/-- A bounded function gives at most its bound times the charge's modulus. -/
theorem norm_onCharge_le (le : ∀ p : ComplexPoint, ‖p.im‖ ≤ 2⁻¹ * |z.im| → ‖φ p‖ ≤ M) :
    ‖onCharge 1 (z • ofSpace n) φ‖ ≤ chargeModulus 2 c z w * M := by
  obtain ⟨e, e'⟩ := norm_im_evenEnds z n
  --> e : ‖(evenEnds (z • ofSpace ↑n)).1.im‖ = 2⁻¹ * |z.im|
  --> e' : ‖(evenEnds (z • ofSpace ↑n)).2.im‖ = 2⁻¹ * |z.im|
  grw [onCharge, norm_add_le, one_mul,
    H.norm_integral_cloud_le n hc hz zero_le_one
      ((norm_nonneg _).trans (le _ e.le)) fun t => by simpa using le (ofSpace t),
    norm_add_le_of_le (norm_mul_le_of_le (hw n).1 (le _ e.le))
      (norm_mul_le_of_le (hw n).2 (le _ e'.le))]
  --> ⊢ atLength (momentTaper 0 c) z.re * M + (w * M + w * M) ≤ chargeModulus 2 c z w * M
  exact le_of_eq (by simp [chargeModulus]; /-> ⊢ atLength (momentTaper 0 c) z.re * M + (w * M + w * M) = (atLength (momentTaper 0 c) z.re + 2 * w) * M -/ ring)

/-- A Lipschitz function gives at most its constant times the charge's first moment. -/
theorem norm_onCharge_le_moment {C : ℝ} (hφ : Continuous φ) (bdd : ∀ t, ‖φ (ofSpace t)‖ ≤ C)
    (hM : 0 ≤ M) (le : ∀ (p : ComplexPoint) t,
      ‖p.im‖ ≤ 2⁻¹ * |z.im| → ‖φ p - φ (ofSpace t)‖ ≤ (‖p.re - t‖ + ‖p.im‖) * M) :
    ‖onCharge 1 (z • ofSpace n) φ‖ ≤ chargeModulus 3 c z w * M := by
  obtain ⟨e, e'⟩ := norm_im_evenEnds z n
  -- By neutrality, we may subtract the value at the real part of the first end.
  --> e : ‖(evenEnds (z • ofSpace ↑n)).1.im‖ = 2⁻¹ * |z.im|
  --> e' : ‖(evenEnds (z • ofSpace ↑n)).2.im‖ = 2⁻¹ * |z.im|
  rw [← H.onCharge_sub (φ (ofSpace (evenEnds (z • ofSpace n)).1.re)) hφ bdd, onCharge, one_mul]
  --> ⊢ ‖(∫ (t : Space), cloudDensity (z • ofSpace ↑n) t * (φ (ofSpace t) - φ (ofSpace (evenEnds (z • ofSpace ↑n)).1.re))) + (mirrorKernel (z • ofSpace ↑n) * (φ (evenEnds (z • ofSpace ↑n)).1 - φ (ofSpace (evenEnds (z • ofSpace ↑n)).1.re)) + dataMove.complexKernel (z • ofSpace ↑n) * (φ (evenEnds (z • ofSpace ↑n)).2 - φ (ofSpace (evenEnds (z • ofSpace ↑n)).1.re)))‖ ≤ chargeModulus 3 c z w * M
  refine (norm_add_le_of_le
    (H.norm_integral_cloud_le (φ := (φ · - _)) n hc hz le_rfl hM
      fun t => by simpa using le (ofSpace t) _)
    (norm_add_le_of_le (norm_mul_le_of_le (hw n).1 (le _ _ e.le))
      (norm_mul_le_of_le (hw n).2 (le _ _ e'.le)))).trans_eq ?_
  --> ⊢ atLength (momentTaper 1 c) z.re * M + (w * ((‖(evenEnds (z • ofSpace ↑n)).1.re - (evenEnds (z • ofSpace ↑n)).1.re‖ + ‖(evenEnds (z • ofSpace ↑n)).1.im‖) * M) + w * ((‖(evenEnds (z • ofSpace ↑n)).2.re - (evenEnds (z • ofSpace ↑n)).1.re‖ + ‖(evenEnds (z • ofSpace ↑n)).2.im‖) * M)) = chargeModulus 3 c z w * M
  simp [chargeModulus, e, e', re_sharedEnds, Dir.norm_smul]
  --> ⊢ atLength (momentTaper 1 c) z.re * M + (w * (2⁻¹ * |z.im| * M) + w * ((|z.re| + 2⁻¹ * |z.im|) * M)) = (atLength (momentTaper 1 c) z.re + (|z.re| + |z.im|) * w) * M
  ring

end ModulusChecks

end Jellium.Sharp

end

end Jellium.Upper.Sharp.Lengths.Charges

section Jellium.Upper.Sharp.Lengths.Spread

/-!
# A Gaussian and its differences, at complex points

A neutral charge feels only the differences of a potential. We bound the integrals of their moduli,
and the least volumes over which these are spread.

A weight that is spread over a large volume seldom brings the ends of two dipoles together, which is
where our bound on their density matrix is large. At the height `v σ`, the normalised Gaussian grows
by `exp (v²)`.

## Main statements

* `spreads_complexGaussian`: the bound for the Gaussian itself.
* `slopeSpreads_complexGaussian` and `slopeSpreads_difference`: each neutral charge gains a factor
  of about `1 / σ`.
-/

open MeasureTheory Real Finset Numerics Jellium.Math Jellium.Kick Jellium.Growth
open scoped Shortcuts

noncomputable section

namespace Jellium.Sharp

/-- The integral of `f` is at most `a`, and `f` is at most `a / V`. -/
structure Spreads (f : Space → ℝ) (a V : ℝ) : Prop where
  nonneg : 0 ≤ V
  total : IntegralLe f a
  top (r : Space) : f r * V ≤ a

/-- Up to the height `Y`, the derivative of `Φ` in every real direction has at most the mass `a`,
spread over the volume `V`. -/
def SlopeSpreads (Φ : ComplexPoint → ℂ) (Y a V : ℝ) : Prop :=
  ∀ n : Dir, ∃ Φ' : ComplexPoint → ℂ, Continuous Φ' ∧
    (∀ p (z : ℂ), HasDerivAt (fun z : ℂ => Φ (p + z • ofSpace n)) (Φ' (p + z • ofSpace n)) z) ∧
    ∀ p : ComplexPoint, ‖p.im‖ ≤ Y → Spreads (‖Φ' <| p - ofSpace ·‖) a V

variable {f g : Space → ℝ} {a b c V Y σ v w : ℝ} {Φ : ComplexPoint → ℂ} {p : ComplexPoint}

namespace Spreads

theorem of_le (h : Spreads f a V) (le : ∀ r, g r ≤ f r) (ab : a ≤ b) : Spreads g b V :=
  ⟨h.nonneg, (h.total.of_le le).mono ab, fun r => by have := h.nonneg; /-> this : 0 ≤ V  ⊢ g r * V ≤ b -/ grw [le, h.top, ab]⟩

theorem add (h : Spreads f a V) (h' : Spreads g b V) : Spreads (fun r => f r + g r) (a + b) V :=
  ⟨h.nonneg, h.total.add h'.total, fun r => by grw [add_mul, h.top, h'.top]⟩

theorem const_mul (h : Spreads f a V) (hc : 0 ≤ c) : Spreads (c * f ·) (c * a) V :=
  ⟨h.nonneg, h.total.const_mul hc, fun r => by grw [mul_assoc, h.top]⟩

theorem integrable {K : Space → ℂ} (h : Spreads (‖K ·‖) a V) (hK : Continuous K) : Integrable K :=
  have ⟨_, hG, le, _⟩ := h.total
  hG.mono' hK.aestronglyMeasurable (.of_forall le)

/-- A difference is a mean of derivatives. -/
theorem of_deriv {K K' : ℝ → Space → ℂ} (hc : Continuous ↿K')
    (hd : ∀ r s, HasDerivAt (K · r) (K' s r) s) (h : ∀ s ∈ Set.Ioc 0 1, Spreads (‖K' s ·‖) a V) :
    Spreads (fun r => ‖K 1 r - K 0 r‖) a V := by
  have ae := ae_restrict_of_forall_mem (μ := volume) measurableSet_Ioc h
  --> ae : ∀ᵐ (x : ℝ) ∂volume.restrict (Set.Ioc 0 1), Spreads (fun x_1 => ‖K' x x_1‖) a V
  have mass := ae.mono fun s h => h.total.integral_le fun _ => norm_nonneg _
  --> mass : ∀ᵐ (x : ℝ) ∂volume.restrict (Set.Ioc 0 1), ∫ (t : Space), ‖K' x t‖ ≤ a
  have hi : Integrable (Function.uncurry K') ((volume.restrict (.Ioc 0 1)).prod volume) :=
    (integrable_prod_iff hc.aestronglyMeasurable).2
      ⟨ae.mono fun s h => h.integrable (hc.uncurry_left s),
        .of_bound hc.norm.aestronglyMeasurable.integral_prod_right' a
          (mass.mono fun _ => (norm_of_nonneg (by positivity)).trans_le)⟩
  have pos := (h 1 (by simp)).nonneg
  --> pos : 0 ≤ V
  refine .of_le ⟨pos,
    (IntegralLe.of_eq hi.integral_norm_prod_right
      (integral_integral_swap (f := (‖K' · ·‖)) hi.norm).symm).mono ?_,
    fun r => ?_⟩ (fun r => ?_) le_rfl
  --> ⊢ ∫ (x : ℝ) in Set.Ioc 0 1, ∫ (y : Space), ‖K' x y‖ ≤ a
  · simpa using integral_mono_ae hi.integral_norm_prod_left (integrable_const a) mass
  --> r : Space  ⊢ (∫ (x : ℝ) in Set.Ioc 0 1, ‖Function.uncurry K' (x, r)‖) * V ≤ a
  · simpa [integral_mul_const] using integral_mono_of_nonneg (.of_forall fun _ => by positivity)
      (integrable_const a) (ae.mono fun s h => h.top r)
  --> r : Space  ⊢ ‖K 1 r - K 0 r‖ ≤ ∫ (x : ℝ) in Set.Ioc 0 1, ‖Function.uncurry K' (x, r)‖
  · rw [← intervalIntegral.integral_eq_sub_of_hasDerivAt (fun s _ => hd r s)
        ((hc.uncurry_right r).intervalIntegrable 0 1),
      intervalIntegral.integral_of_le zero_le_one]
    --> ⊢ ‖∫ (x : ℝ) in Set.Ioc 0 1, K' x r ∂volume‖ ≤ ∫ (x : ℝ) in Set.Ioc 0 1, ‖Function.uncurry K' (x, r)‖
    exact norm_integral_le_integral_norm _

end Spreads

namespace SlopeSpreads

variable (h : SlopeSpreads Φ Y a V)
include h

/-- A step along a real or an imaginary direction. -/
theorem step (ζ : ℂ) (x : Space) (le : ‖p.im‖ + |ζ.im| * ‖x‖ ≤ Y) :
    Spreads (fun r => ‖Φ (p + ζ • ofSpace x - ofSpace r) - Φ (p - ofSpace r)‖)
      (‖ζ‖ * ‖x‖ * a) V := by
  obtain ⟨n, e⟩ := exists_dir x
  --> n : Dir;  e : ‖x‖ • ↑n = x
  obtain ⟨Φ', hc, hd, size⟩ := h n
  --> Φ' : ComplexPoint → ℂ;  hc : Continuous Φ'
  --> hd : ∀ (p : ComplexPoint) (z : ℂ), HasDerivAt (fun z => Φ (p + z • ofSpace ↑n)) (Φ' (p + z • ofSpace ↑n)) z
  --> size : ∀ (p : ComplexPoint), ‖p.im‖ ≤ Y → Spreads (fun x => ‖Φ' (p - ofSpace x)‖) a V
  have key := Spreads.of_deriv (a := ‖ζ‖ * ‖x‖ * a) (V := V) (by fun_prop)
    (K' := fun s r => Φ' (p - ofSpace r + (s * (ζ * ‖x‖)) • ofSpace n) * (ζ * ‖x‖))
    (fun r s => ((hd _ _).comp (s : ℂ) (hasDerivAt_mul_const _)).comp_ofReal) fun s hs =>
      ((size (p + (s * (ζ * ‖x‖)) • ofSpace n) ?_).const_mul (by positivity)).of_le
        (by simp [sub_add_eq_add_sub, mul_comm]) le_rfl
  --> key : Spreads (fun r => ‖((fun z => Φ (p - ofSpace r + z • ofSpace ↑n)) ∘ fun x_1 => x_1 * (ζ * ↑‖x‖)) ↑1 - ((fun z => Φ (p - ofSpace r + z • ofSpace ↑n)) ∘ fun x_1 => x_1 * (ζ * ↑‖x‖)) ↑0‖) (‖ζ‖ * ‖x‖ * a) V
  · simpa only [Function.comp, mul_smul, ← ofSpace_smul ‖x‖, e, Complex.ofReal_one, one_smul,
      Complex.ofReal_zero, zero_smul, add_zero, sub_add_eq_add_sub] using key
  --> s : ℝ;  hs : s ∈ Set.Ioc 0 1  ⊢ ‖(p + (↑s * (ζ * ↑‖x‖)) • ofSpace ↑n).im‖ ≤ Y
  · refine (norm_add_le_of_le le_rfl ?_).trans le |>
      (congrArg norm (ComplexPoint.im_add ..)).trans_le
    --> ⊢ ‖((↑s * (ζ * ↑‖x‖)) • ofSpace ↑n).im‖ ≤ |ζ.im| * ‖x‖
    simpa [Dir.norm_smul, abs_of_pos hs.1] using mul_le_of_le_one_left (by positivity) hs.2

/-- From a real point to a complex one, in two steps. -/
theorem sub (hp : ‖p.im‖ ≤ Y) (t : Space) :
    Spreads (fun r => ‖Φ (p - ofSpace r) - Φ (ofSpace t - ofSpace r)‖)
      ((‖p.re - t‖ + ‖p.im‖) * a) V := by
  refine ((h.step (p := ofSpace p.re) .I p.im (by simpa)).add
    (h.step (p := ofSpace t) 1 (p.re - t) (by simpa using (norm_nonneg _).trans hp))).of_le
    (fun r => ?_) (by simp; /-> ⊢ ‖p.im‖ * a + ‖p.re - t‖ * a ≤ (‖p.re - t‖ + ‖p.im‖) * a -/ linarith)
  --> r : Space
  --> ⊢ … ≤ ‖Φ (ofSpace p.re + Complex.I • ofSpace p.im - ofSpace r) - Φ (ofSpace p.re - ofSpace r)‖ + ‖Φ (ofSpace t + 1 • ofSpace (p.re - t) - ofSpace r) - Φ (ofSpace t - ofSpace r)‖
  rw [show ofSpace p.re + Complex.I • ofSpace p.im = p from ComplexPoint.ext (by simp) (by simp),
    one_smul, ofSpace_sub, add_sub_cancel]
  --> ⊢ … ≤ ‖Φ (p - ofSpace r) - Φ (ofSpace p.re - ofSpace r)‖ + ‖Φ (ofSpace p.re - ofSpace r) - Φ (ofSpace t - ofSpace r)‖
  exact norm_sub_le_norm_sub_add_norm_sub ..

end SlopeSpreads

/-! ### A Gaussian -/

/-- The normalised Gaussian of width `σ`. -/
def unitGaussian (σ : ℝ) (x : Space) : ℝ := gaussian (σ ^ 2)⁻¹ x / (√π * σ) ^ 3

/-- The normalised Gaussian at a complex point. -/
def complexGaussian (σ : ℝ) (p : ComplexPoint) : ℂ :=
  .exp (-((σ ^ 2)⁻¹ : ℝ) * p.dot p) * (((√π * σ) ^ 3)⁻¹ : ℝ)

@[fun_prop] theorem differentiable_complexGaussian : Differentiable ℂ (complexGaussian σ) := by
  unfold complexGaussian ComplexPoint.dot; /-> ⊢ Differentiable ℂ fun p => Complex.exp (-↑(σ ^ 2)⁻¹ * ∑ i, p i * p i) * ↑((√π * σ) ^ 3)⁻¹ -/ fun_prop

@[fun_prop] theorem continuous_complexGaussian : Continuous (complexGaussian σ) :=
  differentiable_complexGaussian.continuous

theorem complexGaussian_ofSpace (x : Space) : complexGaussian σ (ofSpace x) = unitGaussian σ x := by
  simp [complexGaussian, unitGaussian, gaussian, ComplexPoint.dot_ofSpace_self, div_eq_mul_inv]

/-- The derivative of the Gaussian along `n`. -/
def gaussianSlope (σ : ℝ) (n : Dir) (p : ComplexPoint) : ℂ :=
  -2 / σ ^ 2 * (ofSpace n).dot p * complexGaussian σ p

@[fun_prop] theorem continuous_gaussianSlope (n : Dir) : Continuous (gaussianSlope σ n) := by
  unfold gaussianSlope ComplexPoint.dot; /-> ⊢ Continuous fun p => (-2 / ↑σ ^ 2 * ∑ i, ofSpace (↑n) i * p i) * complexGaussian σ p -/ fun_prop

theorem hasDerivAt_dot (p q u : ComplexPoint) (z : ℂ) :
    HasDerivAt (fun z : ℂ => q.dot (p + z • u)) (q.dot u) z :=
  .fun_sum fun _ _ => ((hasDerivAt_mul_const _).const_add _).const_mul _

theorem hasDerivAt_complexGaussian (n : Dir) (p : ComplexPoint) (z : ℂ) :
    HasDerivAt (fun z : ℂ => complexGaussian σ (p + z • ofSpace n))
      (gaussianSlope σ n (p + z • ofSpace n)) z := by
  have each (i) := (hasDerivAt_mul_const (x := z) (ofSpace n i)).const_add (p i)
  --> each : ∀ (i : Fin 3), HasDerivAt (fun x => p i + x * ofSpace (↑n) i) (ofSpace (↑n) i) z
  refine (((HasDerivAt.fun_sum fun i _ => (each i).fun_mul (each i)).const_mul _).cexp.mul_const
    _).congr_deriv ?_
  --> ⊢ Complex.exp (-↑(σ ^ 2)⁻¹ * ∑ i, (p i + z * ofSpace (↑n) i) * (p i + z * ofSpace (↑n) i)) * (-↑(σ ^ 2)⁻¹ * ∑ i, (ofSpace (↑n) i * (p i + z * ofSpace (↑n) i) + (p i + z * ofSpace (↑n) i) * ofSpace (↑n) i)) * ↑((√π * σ) ^ 3)⁻¹ = gaussianSlope σ n (p + z • ofSpace ↑n)
  simp [gaussianSlope, complexGaussian, ComplexPoint.dot, Fin.sum_univ_three]
  ring

variable (hσ : 0 < σ)
include hσ

theorem unitGaussian_mem (x : Space) : unitGaussian σ x ∈ Set.Icc 0 (1 / (√π * σ) ^ 3) :=
  ⟨by unfold unitGaussian gaussian; /-> ⊢ 0 ≤ rexp (-(σ ^ 2)⁻¹ * ‖x‖ ^ 2) / (√π * σ) ^ 3 -/ positivity,
    div_le_div_of_nonneg_right
      (by rw [gaussian, exp_le_one_iff, neg_mul, neg_nonpos]; positivity) (by positivity)⟩

theorem integral_unitGaussian (x : Space) : ∫ r, unitGaussian σ (x - r) = 1 := by
  rw [integral_sub_left_eq_self]
  --> ⊢ ∫ (x : Space), unitGaussian σ x = 1
  unfold unitGaussian
  --> ⊢ ∫ (x : Space), gaussian (σ ^ 2)⁻¹ x / (√π * σ) ^ 3 = 1
  rw [integral_div, integral_gaussian_eq_mass (by positivity), gaussianMass, div_inv_eq_mul,
    sqrt_mul pi_pos.le, sqrt_sq hσ.le, div_self (by positivity)]

theorem norm_complexGaussian (p : ComplexPoint) :
    ‖complexGaussian σ p‖ = exp ((‖p.im‖ / σ) ^ 2) * unitGaussian σ p.re := by
  rw [complexGaussian, norm_mul, Complex.norm_of_nonneg (by positivity), Complex.norm_exp,
    ComplexPoint.dot_self, ← Complex.ofReal_neg, Complex.re_ofReal_mul, unitGaussian, gaussian,
    ← mul_div_assoc, ← exp_add]
  --> ⊢ rexp (-(σ ^ 2)⁻¹ * { re := ‖p.re‖ ^ 2 - ‖p.im‖ ^ 2, im := 2 * inner ℝ p.re p.im }.re) * ((√π * σ) ^ 3)⁻¹ = rexp ((‖p.im‖ / σ) ^ 2 + -(σ ^ 2)⁻¹ * ‖p.re‖ ^ 2) / (√π * σ) ^ 3
  ring_nf

theorem norm_complexGaussian_le (hp : ‖p.im‖ ≤ v * σ) (r : Space) :
    ‖complexGaussian σ (p - ofSpace r)‖ ≤ exp (v ^ 2) * unitGaussian σ (p.re - r) := by
  have := (unitGaussian_mem hσ (p.re - r)).1
  --> this : 0 ≤ unitGaussian σ (p.re - r)
  grw [← (div_le_iff₀ hσ).2 hp]
  --> ⊢ ‖complexGaussian σ (p - ofSpace r)‖ ≤ rexp ((‖p.im‖ / σ) ^ 2) * unitGaussian σ (p.re - r)
  simp [norm_complexGaussian hσ]

/-- The Gaussian is entire in its centre. -/
theorem isEntireField_complexGaussian :
    IsEntireField fun p r => complexGaussian σ (p - ofSpace r) := by
  refine .of_gaussian (a := (σ ^ 2)⁻¹ / 2) (by positivity) (by fun_prop) (by fun_prop)
    (C := fun p => exp ((‖p.im‖ / σ) ^ 2 + (σ ^ 2)⁻¹ * ‖p.re‖ ^ 2) / (√π * σ) ^ 3) (by fun_prop)
    fun p r => ?_
  --> p : ComplexPoint;  r : Space
  --> ⊢ ‖complexGaussian σ (p - ofSpace r)‖ ≤ rexp ((‖p.im‖ / σ) ^ 2 + (σ ^ 2)⁻¹ * ‖p.re‖ ^ 2) / (√π * σ) ^ 3 * gaussian ((σ ^ 2)⁻¹ / 2) r
  simp only [norm_complexGaussian hσ, unitGaussian, gaussian, ← mul_div_assoc, div_mul_eq_mul_div,
    ← exp_add, ComplexPoint.im_sub, ComplexPoint.im_ofSpace, sub_zero, ComplexPoint.re_sub,
    ComplexPoint.re_ofSpace]
  --> ⊢ rexp ((‖p.im‖ / σ) ^ 2 + -(σ ^ 2)⁻¹ * ‖p.re - r‖ ^ 2) / (√π * σ) ^ 3 ≤ rexp ((‖p.im‖ / σ) ^ 2 + (σ ^ 2)⁻¹ * ‖p.re‖ ^ 2 + -((σ ^ 2)⁻¹ / 2) * ‖r‖ ^ 2) / (√π * σ) ^ 3
  gcongr exp ?_ / _
  --> ⊢ (‖p.im‖ / σ) ^ 2 + -(σ ^ 2)⁻¹ * ‖p.re - r‖ ^ 2 ≤ … + -((σ ^ 2)⁻¹ / 2) * ‖r‖ ^ 2
  linear_combination (σ ^ 2)⁻¹ / 2 *
    (pow_le_pow_left₀ (norm_nonneg r) (norm_le_insert p.re r) 2).trans add_sq_le

/-- The integral is 1 even about a complex centre, by the identity theorem. -/
theorem integral_complexGaussian (p : ComplexPoint) : ∫ r, complexGaussian σ (p - ofSpace r) = 1 :=
  eq_of_ofSpace (isEntireField_complexGaussian hσ).differentiable_integral (differentiable_const 1)
    (fun x => by simp [← ofSpace_sub, complexGaussian_ofSpace, integral_complex_ofReal,
      integral_unitGaussian hσ]) p

theorem integralLe_unitGaussian (x : Space) : IntegralLe (fun r => unitGaussian σ (x - r)) 1 :=
  .of_eq (integrable_of_integral_eq_one (integral_unitGaussian hσ x)) (integral_unitGaussian hσ x)

/-- The variance along one axis, by comparison with two shifted Gaussians. -/
theorem integralLe_sq_mul_unitGaussian (n : Dir) (x : Space) :
    IntegralLe (fun r => (inner ℝ n.1 (x - r) / σ) ^ 2 * unitGaussian σ (x - r)) 0.51 := by
  have shift (b : ℝ) (r) : unitGaussian σ (x + (b * σ) • n - r) =
      exp (-b ^ 2) * exp (-(2 * (b * (inner ℝ n.1 (x - r) / σ)))) * unitGaussian σ (x - r) := by
    rw [add_sub_right_comm, unitGaussian, unitGaussian, gaussian, gaussian, norm_add_sq_real,
      Dir.norm_smul, sq_abs, inner_smul_right, real_inner_comm, ← mul_div_assoc (_ * _), ← exp_add,
      ← exp_add]
    --> ⊢ rexp (-(σ ^ 2)⁻¹ * (‖x - r‖ ^ 2 + 2 * (b * σ * inner ℝ (↑n) (x - r)) + (b * σ) ^ 2)) / (√π * σ) ^ 3 = rexp (-b ^ 2 + -… + -(σ ^ 2)⁻¹ * ‖x - r‖ ^ 2) / (√π * σ) ^ 3
    congr 2; /-> ⊢ -(σ ^ 2)⁻¹ * … = … + -(σ ^ 2)⁻¹ * ‖x - r‖ ^ 2 -/ field
  have one := integral_unitGaussian hσ x
  --> one : ∫ (r : Space), unitGaussian σ (x - r) = 1
  refine (((((integralLe_unitGaussian hσ (x + (0.1 * σ) • n)).add
    (integralLe_unitGaussian hσ (x + (-0.1 * σ) • n))).const_mul (c := 25 / 0.99) (by norm_num)).add
    (.of_eq ((integrable_of_integral_eq_one one).const_mul (-50)) (integral_const_mul ..))).mono
    (by norm_num [one])).of_le fun r => ?_
  --> r : Space
  --> ⊢ … ≤ 25 / 0.99 * (unitGaussian σ (x + (0.1 * σ) • ↑n - r) + unitGaussian σ (x + (-0.1 * σ) • ↑n - r)) + -50 * unitGaussian σ (x - r)
  have := (unitGaussian_mem hσ (x - r)).1
  --> this : 0 ≤ unitGaussian σ (x - r)
  grw [shift, shift, neg_sq, ← add_one_le_exp (-0.1 ^ 2)]
  --> ⊢ … ≤ 25 / 0.99 * ((-0.1 ^ 2 + 1) * rexp (-(2 * (0.1 * (inner ℝ (↑n) (x - r) / σ)))) * unitGaussian σ (x - r) + (-0.1 ^ 2 + 1) * rexp (-(2 * (-0.1 * (inner ℝ (↑n) (x - r) / σ)))) * unitGaussian σ (x - r)) + -50 * unitGaussian σ (x - r)
  generalize inner ℝ n.1 (x - r) / σ = t
  --> t : ℝ
  --> ⊢ t ^ 2 * unitGaussian σ (x - r) ≤ 25 / 0.99 * ((-0.1 ^ 2 + 1) * rexp (-(2 * (0.1 * t))) * unitGaussian σ (x - r) + (-0.1 ^ 2 + 1) * rexp (-(2 * (-0.1 * t))) * unitGaussian σ (x - r)) + -50 * unitGaussian σ (x - r)
  have low := sq_le_sq.2 ((self_le_sinh_iff.2 (abs_nonneg (0.1 * t))).trans (abs_sinh _).ge)
  --> low : (0.1 * t) ^ 2 ≤ sinh (0.1 * t) ^ 2
  have double := cosh_two_mul (0.1 * t)
  --> double : cosh (2 * (0.1 * t)) = cosh (0.1 * t) ^ 2 + sinh (0.1 * t) ^ 2
  rw [cosh_sq, cosh_eq] at double
  --> double : (rexp (2 * (0.1 * t)) + rexp (-(2 * (0.1 * t)))) / 2 = sinh (0.1 * t) ^ 2 + 1 + sinh (0.1 * t) ^ 2
  simp only [neg_mul, mul_neg, neg_neg]
  --> ⊢ t ^ 2 * unitGaussian σ (x - r) ≤ 25 / 0.99 * (… + (-0.1 ^ 2 + 1) * rexp (2 * (0.1 * t)) * unitGaussian σ (x - r)) + -(50 * unitGaussian σ (x - r))
  linear_combination unitGaussian σ (x - r) * (100 * low - 50 * double)

variable (hw : w ∈ Set.Icc 0 σ)
include hw

/-- A Gaussian of width at least `w` is spread over the volume `(√π w) ^ 3`. -/
theorem spreads_complexGaussian (hp : ‖p.im‖ ≤ v * σ) :
    Spreads (‖complexGaussian σ <| p - ofSpace ·‖) (exp (v ^ 2)) ((√π * w) ^ 3) := by
  have := hw.1
  --> this : 0 ≤ w
  refine (Spreads.const_mul
    ⟨by positivity, integralLe_unitGaussian hσ _, fun r => ?_⟩ (exp_nonneg _)).of_le
    (norm_complexGaussian_le hσ hp) (mul_one _).le
  --> r : Space  ⊢ unitGaussian σ (p.re - r) * (√π * w) ^ 3 ≤ 1
  grw [(unitGaussian_mem hσ _).2, hw.2, one_div, inv_mul_le_one]

/-- The spread of a weight that lies above the Gaussian's first two derivatives, up to powers of
`σ`. -/
theorem spreads_steep (hp : ‖p.im‖ ≤ v * σ) (n : Dir) :
    Spreads (fun r =>
        (1 + 2 * (‖(ofSpace n).dot (p - ofSpace r)‖ / σ) ^ 2) * ‖complexGaussian σ (p - ofSpace r)‖)
      (length_steepness v) (1.6 * (√π * w) ^ 3) := by
  have := hw.1
  --> this : 0 ≤ w
  have along (x) : (inner ℝ n.1 x / σ) ^ 2 ≤ (‖x‖ / σ) ^ 2 := by
    grw [div_pow, ← sq_abs, real_inner_comm, n.abs_inner_le, div_pow]
  refine (Spreads.const_mul (a := 2.02 + 3.2 * v ^ 2)
      ⟨by positivity,
        (((integralLe_unitGaussian hσ p.re).const_mul (c := 1 + 2 * v ^ 2) (by positivity)).add
          ((integralLe_sq_mul_unitGaussian hσ n p.re).const_mul two_pos.le)).mono
          (by linarith [sq_nonneg v]),
        fun r => ?_⟩ (exp_nonneg (v ^ 2))).of_le (fun r => ?_) (mul_comm ..).le <;>
    have := (unitGaussian_mem hσ (p.re - r)).1
  --> r : Space;  this : 0 ≤ unitGaussian σ (p.re - r)
  --> ⊢ ((1 + 2 * v ^ 2) * unitGaussian σ (p.re - r) + 2 * ((inner ℝ (↑n) (p.re - r) / σ) ^ 2 * unitGaussian σ (p.re - r))) * (1.6 * (√π * w) ^ 3) ≤ 2.02 + 3.2 * v ^ 2
  · grw [along, hw.2, unitGaussian, gaussian, neg_mul, inv_mul_eq_div, ← div_pow, exp_neg]
    --> ⊢ ((1 + 2 * v ^ 2) * ((rexp ((‖p.re - r‖ / σ) ^ 2))⁻¹ / (√π * σ) ^ 3) + 2 * ((‖p.re - r‖ / σ) ^ 2 * ((rexp ((‖p.re - r‖ / σ) ^ 2))⁻¹ / (√π * σ) ^ 3))) * (1.6 * (√π * σ) ^ 3) ≤ 2.02 + 3.2 * v ^ 2
    have pos := sq_nonneg (‖p.re - r‖ / σ)
    --> pos : 0 ≤ (‖p.re - r‖ / σ) ^ 2
    generalize (‖p.re - r‖ / σ) ^ 2 = t at *
    --> t : ℝ;  pos : 0 ≤ t
    --> ⊢ ((1 + 2 * v ^ 2) * ((rexp t)⁻¹ / (√π * σ) ^ 3) + 2 * (t * ((rexp t)⁻¹ / (√π * σ) ^ 3))) * (1.6 * (√π * σ) ^ 3) ≤ 2.02 + 3.2 * v ^ 2
    field_simp
    --> ⊢ (1 + 2 * v ^ 2 + 2 * t) * 1.6 ≤ rexp t * (2.02 + v ^ 2 * 3.2)
    nlinarith [quadratic_le_exp_of_nonneg pos, sq_nonneg (t - 0.6),
      mul_le_mul_of_nonneg_left (one_le_exp pos) (sq_nonneg v)]
  --> r : Space;  this : 0 ≤ unitGaussian σ (p.re - r)
  --> ⊢ … ≤ rexp (v ^ 2) * ((1 + 2 * v ^ 2) * unitGaussian σ (p.re - r) + 2 * ((inner ℝ (↑n) (p.re - r) / σ) ^ 2 * unitGaussian σ (p.re - r)))
  · rw [div_pow, ComplexPoint.ofSpace_dot, Complex.sq_norm, Complex.normSq_add_mul_I,
      add_div, ← div_pow, ← div_pow, ComplexPoint.im_sub, ComplexPoint.im_ofSpace, sub_zero,
      ComplexPoint.re_sub, ComplexPoint.re_ofSpace]
    --> ⊢ (1 + 2 * ((inner ℝ (↑n) (p.re - r) / σ) ^ 2 + (inner ℝ (↑n) p.im / σ) ^ 2)) * ‖complexGaussian σ (p - ofSpace r)‖ ≤ …
    grw [norm_complexGaussian_le hσ hp, along p.im, (div_le_iff₀ hσ).2 hp]
    --> ⊢ (1 + 2 * ((inner ℝ (↑n) (p.re - r) / σ) ^ 2 + v ^ 2)) * (rexp (v ^ 2) * unitGaussian σ (p.re - r)) ≤ …
    linarith

/-- **A neutral charge and a point.** -/
theorem slopeSpreads_complexGaussian (x : Space) (hc : 0.71 / σ ≤ c) :
    SlopeSpreads (fun p => complexGaussian σ (p - ofSpace x)) (v * σ) (c * length_steepness v)
      (1.6 * (√π * w) ^ 3) := fun n => by
  --> ⊢ ∃ Φ', Continuous Φ' ∧ (∀ (p : ComplexPoint) (z : ℂ), HasDerivAt (fun z => (fun p => complexGaussian σ (p - ofSpace x)) (p + z • ofSpace ↑n)) (Φ' (p + z • ofSpace ↑n)) z) ∧ ∀ (p : ComplexPoint), ‖p.im‖ ≤ v * σ → Spreads (fun x => ‖Φ' (p - ofSpace x)‖) (c * length_steepness v) (1.6 * (√π * w) ^ 3)
  refine ⟨fun p => gaussianSlope σ n (p - ofSpace x), by fun_prop, fun p z => ?_, fun p hp =>
    ((spreads_steep hσ hw (p := p - ofSpace x) (by simpa) n).const_mul
      (hc.trans' (by positivity))).of_le (fun r => ?_) le_rfl⟩
  --> p : ComplexPoint;  z : ℂ
  --> ⊢ HasDerivAt … ((fun p => gaussianSlope σ n (p - ofSpace x)) (p + z • ofSpace ↑n)) z
  · simpa only [add_sub_right_comm] using hasDerivAt_complexGaussian n (p - ofSpace x) z
  --> p : ComplexPoint;  hp : ‖p.im‖ ≤ v * σ;  r : Space
  --> ⊢ ‖(fun p => gaussianSlope σ n (p - ofSpace x)) (p - ofSpace r)‖ ≤ c * ((1 + 2 * (‖(ofSpace ↑n).dot (p - ofSpace x - ofSpace r)‖ / σ) ^ 2) * ‖complexGaussian σ (p - ofSpace x - ofSpace r)‖)
  simp only [sub_right_comm p (ofSpace r), gaussianSlope, norm_mul, ← mul_assoc]
  --> ⊢ ‖-2 / ↑σ ^ 2‖ * … * … ≤ c * (1 + 2 * (‖(ofSpace ↑n).dot (p - ofSpace x - ofSpace r)‖ / σ) ^ 2) * ‖complexGaussian σ (p - ofSpace x - ofSpace r)‖
  generalize ‖(ofSpace n).dot _‖ = t
  --> t : ℝ  ⊢ ‖-2 / ↑σ ^ 2‖ * t * … ≤ c * (1 + 2 * (t / σ) ^ 2) * …
  grw [← hc]
  --> ⊢ … ≤ 0.71 / σ * (1 + 2 * (t / σ) ^ 2) * …
  gcongr ?_ * _
  --> ⊢ ‖-2 / ↑σ ^ 2‖ * t ≤ 0.71 / σ * (1 + 2 * (t / σ) ^ 2)
  rw [show ‖(-2 / σ ^ 2 : ℂ)‖ = 2 / σ ^ 2 by simp]
  --> ⊢ 2 / σ ^ 2 * t ≤ 0.71 / σ * (1 + 2 * (t / σ) ^ 2)
  linear_combination σ⁻¹ *
    (1.42 * sq_nonneg (t / σ - 1 / 1.42) + (by norm_num : (1 / 1.42 : ℝ) ≤ 0.71))

/-- **Two neutral charges.** -/
theorem slopeSpreads_difference (x y : Space) (hc : 2 / σ ^ 2 ≤ c) :
    SlopeSpreads (fun p => complexGaussian σ (p - ofSpace x) - complexGaussian σ (p - ofSpace y))
      (v * σ) (‖x - y‖ * (c * length_steepness v)) (1.6 * (√π * w) ^ 3) := fun n => by
  --> ⊢ ∃ Φ', Continuous Φ' ∧ (∀ (p : ComplexPoint) (z : ℂ), HasDerivAt (fun z => (fun p => complexGaussian σ (p - ofSpace x) - complexGaussian σ (p - ofSpace y)) (p + z • ofSpace ↑n)) (Φ' (p + z • ofSpace ↑n)) z) ∧ ∀ (p : ComplexPoint), ‖p.im‖ ≤ v * σ → Spreads (fun x => ‖Φ' (p - ofSpace x)‖) (‖x - y‖ * (c * length_steepness v)) (1.6 * (√π * w) ^ 3)
  have second : SlopeSpreads (gaussianSlope σ n) (v * σ) (c * length_steepness v)
      (1.6 * (√π * w) ^ 3) := fun m => by
    --> m : Dir
    --> ⊢ ∃ Φ', Continuous Φ' ∧ (∀ (p : ComplexPoint) (z : ℂ), HasDerivAt (fun z => gaussianSlope σ n (p + z • ofSpace ↑m)) (Φ' (p + z • ofSpace ↑m)) z) ∧ ∀ (p : ComplexPoint), ‖p.im‖ ≤ v * σ → Spreads (fun x => ‖Φ' (p - ofSpace x)‖) (c * length_steepness v) (1.6 * (√π * w) ^ 3)
    refine ⟨fun p => -2 / σ ^ 2 * (ofSpace n).dot (ofSpace m) * complexGaussian σ p +
        -2 / σ ^ 2 * (ofSpace n).dot p * gaussianSlope σ m p,
      by unfold ComplexPoint.dot; /-> ⊢ Continuous fun p => (-2 / ↑σ ^ 2 * ∑ i, ofSpace (↑n) i * ofSpace (↑m) i) * complexGaussian σ p + (-2 / ↑σ ^ 2 * ∑ i, ofSpace (↑n) i * p i) * gaussianSlope σ m p -/ fun_prop,
      fun p z => ((hasDerivAt_dot ..).const_mul _).fun_mul (hasDerivAt_complexGaussian m p z),
      fun p hp => (((spreads_steep hσ hw hp n).add (spreads_steep hσ hw hp m)).const_mul
        (c := c / 2) (by grw [← hc]; positivity)).of_le (fun r => ?_) (by linarith)⟩
    --> p : ComplexPoint;  hp : ‖p.im‖ ≤ v * σ;  r : Space
    --> ⊢ ‖(fun p => -2 / ↑σ ^ 2 * (ofSpace ↑n).dot (ofSpace ↑m) * complexGaussian σ p + -2 / ↑σ ^ 2 * (ofSpace ↑n).dot p * gaussianSlope σ m p) (p - ofSpace r)‖ ≤ c / 2 * ((1 + 2 * (‖(ofSpace ↑n).dot (p - ofSpace r)‖ / σ) ^ 2) * ‖complexGaussian σ (p - ofSpace r)‖ + (1 + 2 * (‖(ofSpace ↑m).dot (p - ofSpace r)‖ / σ) ^ 2) * ‖complexGaussian σ (p - ofSpace r)‖)
    have unit : ‖(ofSpace n).dot (ofSpace m)‖ ≤ 1 := by
      simpa [ComplexPoint.ofSpace_dot] using m.abs_inner_le n
    dsimp only
    --> ⊢ ‖… * complexGaussian σ (p - ofSpace r) + -2 / ↑σ ^ 2 * (ofSpace ↑n).dot (p - ofSpace r) * gaussianSlope σ m (p - ofSpace r)‖ ≤ …
    generalize p - ofSpace r = q
    --> q : ComplexPoint
    --> ⊢ ‖… * complexGaussian σ q + -2 / ↑σ ^ 2 * (ofSpace ↑n).dot q * gaussianSlope σ m q‖ ≤ c / 2 * ((1 + 2 * (‖(ofSpace ↑n).dot q‖ / σ) ^ 2) * ‖complexGaussian σ q‖ + (1 + 2 * (‖(ofSpace ↑m).dot q‖ / σ) ^ 2) * ‖complexGaussian σ q‖)
    grw [norm_add_le, ← hc]
    --> ⊢ ‖…‖ + ‖…‖ ≤ 2 / σ ^ 2 / 2 * …
    simp only [gaussianSlope, norm_mul, show ‖(-2 / σ ^ 2 : ℂ)‖ = 2 / σ ^ 2 by simp]
    --> ⊢ 2 / σ ^ 2 * ‖(ofSpace ↑n).dot (ofSpace ↑m)‖ * ‖complexGaussian σ q‖ + 2 / σ ^ 2 * ‖(ofSpace ↑n).dot q‖ * (2 / σ ^ 2 * ‖(ofSpace ↑m).dot q‖ * ‖complexGaussian σ q‖) ≤ …
    linear_combination 2 / σ ^ 2 * ‖complexGaussian σ q‖ *
      (unit + two_mul_le_add_sq (‖(ofSpace n).dot q‖ / σ) (‖(ofSpace m).dot q‖ / σ))
  refine ⟨fun p => gaussianSlope σ n (p - ofSpace x) - gaussianSlope σ n (p - ofSpace y),
    by fun_prop, fun p z => ?_, fun p hp => ?_⟩
  --> p : ComplexPoint;  z : ℂ
  --> ⊢ HasDerivAt … ((fun p => gaussianSlope σ n (p - ofSpace x) - gaussianSlope σ n (p - ofSpace y)) (p + z • ofSpace ↑n)) z
  · simpa only [add_sub_right_comm] using (hasDerivAt_complexGaussian n (p - ofSpace x) z).fun_sub
      (hasDerivAt_complexGaussian n (p - ofSpace y) z)
  --> p : ComplexPoint;  hp : ‖p.im‖ ≤ v * σ
  --> ⊢ Spreads (fun x_1 => ‖(fun p => gaussianSlope σ n (p - ofSpace x) - gaussianSlope σ n (p - ofSpace y)) (p - ofSpace x_1)‖) … (1.6 * (√π * w) ^ 3)
  · refine (second.step (p := p - ofSpace y) 1 (y - x) (by simpa)).of_le (fun r => ?_)
      (by simp [norm_sub_rev])
    --> r : Space
    --> ⊢ ‖… (p - ofSpace r)‖ ≤ ‖gaussianSlope σ n (p - ofSpace y + 1 • ofSpace (y - x) - ofSpace r) - gaussianSlope σ n (p - ofSpace y - ofSpace r)‖
    simp [ofSpace_sub, sub_right_comm p (ofSpace r)]

end Jellium.Sharp

end

end Jellium.Upper.Sharp.Lengths.Spread

section Jellium.Upper.Sharp.Lengths.Crude

/-!
# Crude bounds on the density matrix, over all positions of the real dipole

At any height it is bounded. At the heights of the certificate it is a constant plus a function in
`L²`, whose norm we need only for the longest waves of the Coulomb potential.

One dipole has complex ends, and the other is real. The first bound (`exists_norm_joint_le`) only
has to exist, so that integrals converge. The second is `StripChecks.outerNormLe_joint`.
-/

open MeasureTheory Real Finset Numerics Jellium.Math Jellium.Kick Jellium.Growth
open scoped Shortcuts

noncomputable section

namespace Jellium.Sharp

variable {c s : ℕ} {p : ComplexPoint} {A : ComplexEnds}

/-- The density matrix is bounded over all real dipoles, and locally uniformly in the complex
one. -/
theorem exists_norm_joint_le :
    ∃ C : ComplexEnds → ℝ, Continuous C ∧ ∀ A B, ‖joint A (ofDipole B)‖ ≤ C A := by
  choose C hC mass using fun s => (continues_complexPhase s).kick.exists_integral_le
  --> C : ℕ → ComplexEnds → ℝ;  hC : ∀ (s : ℕ), Continuous (C s)
  --> mass : ∀ (s : ℕ) (x : ComplexEnds), ∫ (t : Space), ‖complexKick (complexPhase s) x t - 1‖ ≤ C s x
  choose D hD sup using fun s => (continues_complexPhase s).field.bounded
  --> D : ℕ → ComplexPoint → ℝ;  hD : ∀ (s : ℕ), Continuous (D s)
  --> sup : ∀ (s : ℕ) (x : ComplexPoint) (t : Space), ‖complexPhase s (ofSpace t - x)‖ ≤ D s x
  obtain ⟨-, E, hE, own⟩ := isEntireOp_sourceOp (differentiable_id (E := ComplexEnds))
  --> E : ComplexEnds → ℝ;  hE : Continuous E
  --> own : ∀ (x : ComplexEnds), TraceLe ((fun x => sourceOp (id x)) x) (E x)
  have other (B) : TraceLe (sourceOp (ofDipole B)) _ :=
    EndsInStrip.traceLe (σ := 0) (by simp [EndsInStrip, ofDipole])
  --> other : ∀ (B : Space × Space), TraceLe (sourceOp (ofDipole B)) (holeSize 0)
  have det (s t A B) {K k} (hK : TraceLe K k) :
      ‖sourceDet (jointKick s t A (ofDipole B)) K‖ ≤ exp (ν * C s A + k) := by
    have hi := (continues_complexPhase s).kick.integrable A
    --> hi : Integrable (fun t => complexKick (complexPhase s) A t - 1) volume
    have W := traceDominates_overweight (integrable_jointKick s t A (ofDipole B))
      (mul_le_mul_of_nonneg_left (le_trans
        (integral_mono (integrable_norm_sub_one (integrable_jointKick ..)) hi.norm fun z => by
          --> z : Space  ⊢ ‖jointKick s t A (ofDipole B) z‖ - 1 ≤ ‖complexKick (complexPhase s) A z - 1‖
          simpa [norm_jointKick] using norm_sub_norm_le _ (1 : ℂ)) (mass s A)) ν_pos.le)
    --> W : TraceDominates (overweight (jointKick s t A (ofDipole B))) (1 + compress fun x => jointKick s t A (ofDipole B) x - 1) (ν * C s A)
    exact ((W.dominate.detLe W.hasDet W.traceClass W.traceClass).mono
      (by linarith [W.trace_le])).2 K k hK
  -- The density matrix is a polynomial in such determinants and in the pair's phases.
  have phase (s A B) : ‖pairPhase (complexPhase s) A (ofDipole B)‖ ≤ exp (D s A.1 + D s A.2) :=
    norm_cexp_le ((Complex.re_le_norm _).trans
      (by rw [norm_mul, Complex.norm_I, mul_one]; /-> s : ℕ;  A : ComplexEnds;  B : Space × Space  ⊢ ‖complexPhase s ((ofDipole B).1 - A.1) - complexPhase s ((ofDipole B).2 - A.2)‖ ≤ D s A.1 + D s A.2 -/ exact norm_sub_le_of_le (sup ..) (sup ..)))
  have moment (s t A B) {K k} (hK : TraceLe K k) :=
    norm_sub_le_of_le (det s t A B hK) (det s t A B traceLe_zero)
  --> moment : ∀ (s t : ℕ) (A : ComplexEnds) (B : Space × Space) {K : Orbital →L[ℂ] Orbital} {k : ℝ}, TraceLe K k → ‖sourceDet (jointKick s t A (ofDipole B)) K - sourceDet (jointKick s t A (ofDipole B)) 0‖ ≤ rexp (ν * C s A + k) + rexp (ν * C s A + 0)
  have mul := @norm_mul_le_of_le ℂ _
  --> mul : ∀ {a₁ a₂ : ℂ} {r₁ r₂ : ℝ}, ‖a₁‖ ≤ r₁ → ‖a₂‖ ≤ r₂ → ‖a₁ * a₂‖ ≤ r₁ * r₂
  simp only [joint, doubleMoment, complexMoment, ← sourceDet_zero, and_comm (a := Continuous _)]
  exact ⟨_, fun A B => mul le_rfl (norm_add_le_of_le
    (mul (phase ..) (mul (norm_sub_le_of_le
      (norm_sub_le_of_le (det _ _ A B ((own A).add (other B))) (det _ _ A B (own A)))
      (moment _ _ A B (other B))) (det _ _ A B traceLe_zero)))
    (mul (phase ..) (mul (moment _ _ A B (own A)) (moment _ _ A B (other B))))), by fun_prop⟩

theorem coherence_translate (r : Space) (B : Dipole) :
    coherence dataPhase ((r, r) + B) = coherence dataPhase B :=
  (correlation_motion isPhase_dataPhase (.constVAdd ℝ Space r) B B).1

theorem shift_ofDipole_eq (r : Space) (B : Dipole) :
    shift r (ofDipole B) = ofDipole ((r, r) + B) := by
  simp [ofDipole, ofSpace_add]

/-- The generating function of the correlation, if the dipoles put sources of the strengths `a` and
`b` into their own seas. Their spins are parallel if `τ = 0`. -/
def withSources (τ : ℕ) (A B : ComplexEnds) (a b : ℂ) : ℂ :=
  pairPhase (complexPhase τ) A B *
      (jointDet complexPhase 0 τ A B a b * jointDet complexPhase 1 (1 - τ) A B a b) -
    apartDet complexPhase 0 τ A B a b * apartDet complexPhase 1 (1 - τ) A B a b

/-- The generating function is affine in either strength, so a mixed difference picks out the
correlation. -/
theorem joint_sub_eq_sum {x a b : ℂ} (h : 4 * x * a * b = (ν⁻¹ ^ 2 : ℝ)) (A B : ComplexEnds) :
    let Φ (τ) := withSources τ A B
    let single (A) :=
      complexMoment (complexKick (complexPhase 0) A) A * seaDet 1 (complexKick (complexPhase 1) A)
    joint A B - 2 * (ν⁻¹ ^ 2 : ℝ) * single A * single B =
      x * ∑ τ ∈ range 2, (Φ τ a b - Φ τ a (-b) - (Φ τ (-a) b - Φ τ (-a) (-b))) := by
  have two (s t) := sourceDet_two (integrable_jointKick s t A B)
  --> two : ∀ (s t : ℕ) (c c' : ℂ) (A_1 B_1 : ComplexEnds), sourceDet (jointKick s t A B) (c • sourceOp A_1 + c' • sourceOp B_1) = seaDet 1 (jointKick s t A B) + c * complexMoment (jointKick s t A B) A_1 + c' * complexMoment (jointKick s t A B) B_1 + c * c' * doubleMoment (jointKick s t A B) A_1 B_1
  have one (s A) := sourceDet_smul_sourceOp ((continues_complexPhase s).kick.integrable A)
  --> one : ∀ (s : ℕ) (A : ComplexEnds) (c : ℂ) (A_1 : ComplexEnds), sourceDet (complexKick (complexPhase s) A) (c • sourceOp A_1) = seaDet 1 (complexKick (complexPhase s) A) + c * complexMoment (complexKick (complexPhase s) A) A_1
  unfold joint
  --> ⊢ let Φ := fun τ => withSources τ A B; let single := …; ↑(ν⁻¹ ^ 2) * (pairPhase (complexPhase 0) A B * (doubleMoment (jointKick 0 0 A B) A B * seaDet 1 (jointKick 1 1 A B)) + pairPhase (complexPhase 1) A B * (complexMoment (jointKick 0 1 A B) A * complexMoment (jointKick 1 0 A B) B)) - … = …
  unfold jointKick at two ⊢
  simp (disch := decide) only [← h, sum_range_succ, sum_range_zero, withSources, jointDet, apartDet,
    two, one, ownSource, ite_eq_left, ite_eq_right, Nat.reduceSub]
  grobner

namespace StripChecks

variable (H : StripChecks) (hc : c < strip_heights)
include H hc

/-- The norms of the kick of one end. -/
theorem onStrip_endShare (hs : s < 2) {n : ℕ} (hn : n ≠ 0) :
    OnStrip (complexPhase s) (strip_height c) (endShare · ^ n) (length_swell n s c) :=
  fun p hp => by
    --> ⊢ IntegralLe (fun t => (fun x => endShare x ^ n) (complexPhase s (ofSpace t - p))) (length_swell n s c)
    let T : Taper :=
      ⟨strip_last, _, fun i => abs_nonneg (strip_top (3 * c + s) 3 i + strip_cloud 2 s c i / 2)⟩
    refine ((((T.pow n).integralLe (h := 1 / 16) (by simp)).comp_sub p.re).mono (by
      --> ⊢ (T.pow n).mass (1 / 16) 0 ≤ length_swell n s c
      simp only [Taper.mass, zero_le, ite_true]
      --> ⊢ 4 * π * (1 / 16) ^ 3 * ((↑(T.pow n).last + 1) ^ 3 * (T.pow n).value (T.pow n).last + ∑ x ∈ range ((T.pow n).last + 1), (↑x + 1) ^ 2 * (T.pow n).value x) ≤ length_swell n s c
      rfl)).of_le fun t => le_trans ?_ (T.eval_pow_le hn)
    --> t : Space
    --> ⊢ (fun x => endShare x ^ n) (complexPhase s (ofSpace t - p)) ≤ T.eval (1 / 16) (t - p.re) ^ n
    have h := AtHeight.ofSpace_sub ⟨hc, hp⟩ t
    --> h : AtHeight c (ofSpace t - p)
    refine pow_le_pow_left₀ (add_nonneg (norm_nonneg _) (div_nonneg (by simp) two_pos.le))
      (le_trans ?_ (div_le_div_of_nonneg_right (le_abs_self _) (by positivity))) n
    --> ⊢ ‖complexPhase s (ofSpace t - p)‖ + (rexp (2 * |(complexPhase s (ofSpace t - p)).im|) - 1) / 2 ≤ (strip_top (3 * c + s) 3 (min (layerOf (1 / 16) (t - p.re)) T.last) + strip_cloud 2 s c (min (layerOf (1 / 16) (t - p.re)) T.last) / 2) / max 1 (‖t - p.re‖ / ((↑T.last + 1) * (1 / 16))) ^ 4
    rw [add_div, div_right_comm]
    --> ⊢ … ≤ … / … + strip_cloud 2 s c (min (layerOf (1 / 16) (t - p.re)) T.last) / max 1 (‖t - p.re‖ / ((↑T.last + 1) * (1 / 16))) ^ 4 / 2
    exact add_le_add (H.phase h hs 3).tail (div_le_div_of_nonneg_right
      ((le_abs_self _).trans (H.endCloud_le_eval (kind := 2) h hs)) two_pos.le)

/-- The norm of the generating function in `L²`, as the real dipole is translated. -/
theorem outerNormLe_withSources {B : ComplexEnds} {τ : ℕ} {a b : ℂ}
    (hA : EndsInStrip (strip_height c) A) (hB : EndsInStrip 0 B) (hτ : τ < 2)
    (ha : ‖a‖ * holeSize (strip_height c) ≤ 1) (hb : ‖b‖ * holeSize 0 ≤ 1) :
    let m := 2 * max (length_swell 1 0 0) (length_swell 1 1 0)
    let n := 2 * √(max (length_swell 2 0 c) (length_swell 2 1 c))
    OuterNormLe volume (fun r => ‖withSources τ A (shift r B) a b‖) (exp 1 ^ 2 *
      exp (strip_trace 1 0 c + strip_trace 1 1 c) * (n + 8 * linkNorm (strip_height c) m n)) := by
  intro m n
  --> m n : ℝ
  --> ⊢ OuterNormLe volume (fun r => ‖withSources τ A (shift r B) a b‖) (rexp 1 ^ 2 * rexp (strip_trace 1 0 c + strip_trace 1 1 c) * (n + 8 * linkNorm (strip_height c) m n))
  have entire := continues_complexPhase
  --> entire : ∀ (e : ℕ), Continues (complexPhase e) (dataPhase e)
  have both (v : ℕ → ℝ) (s) (hs : s < 2) : v s ≤ max (v 0) (v 1) := by interval_cases s <;> simp
  have mass (s) (hs : s < 2) : ∫ t, ‖complexKick (complexPhase s) B t - 1‖ ≤ m := by
    have real := (norm_nonneg _).trans (H.atHeight_ofSpace 0).2
    --> real : 0 ≤ strip_height 0
    grw [show m = 2 * _ from rfl, ← both (length_swell 1 · 0) s hs]
    --> ⊢ ∫ (t : Space), ‖complexKick (complexPhase s) B t - 1‖ ≤ 2 * length_swell 1 s 0
    exact OnStrip.integral_kick_le (by simpa using H.onStrip_endShare H.heights.1 hs one_ne_zero)
      (hB.imp real.trans' real.trans')
  have square (s) (hs : s < 2) : OnStrip (complexPhase s) (strip_height c) (endShare · ^ 2) _ :=
    fun p hp => (H.onStrip_endShare hc hs two_ne_zero p hp).mono (both (length_swell 2 · c) s hs)
  -- Each source costs a factor `e`, and the complex kick the exponential of its trace.
  --> square : ∀ s < 2, OnStrip (complexPhase s) (strip_height c) (fun x => endShare x ^ 2) (max (length_swell 2 0 c) (length_swell 2 1 c))
  let Λ' (s : ℕ) : ℝ := if s = 0 then 1 else 0
  let Λ (s) := strip_trace 1 s c + Λ' s
  have first (s) (hs : s < 2) : Growth.HolderCostLe (complexKick (complexPhase s) A)
      (ownSource s a • sourceOp A) 1 (Λ s) := by
    simpa [ν_pos.ne'] using (entire s).holderCostLe (Λ := strip_trace 1 s c / ν) zero_le_one
      (by simp) (fun p hp => by simpa using H.integralLe_cosh ⟨hc, hp⟩ hs 1) hA
      ((hA.traceLe.smul _).mono (norm_ownSource_mul_le s ha))
  have second (t r) : Growth.HolderCostLe (complexKick (complexPhase t) (shift r B))
      (ownSource t b • sourceOp (shift r B)) 0 (Λ' t) := by
    simpa using (entire t).holderCostLe (Λ := 0) le_rfl id (fun _ _ => ⟨0, by simp⟩) (hB.shift r)
      (((hB.shift r).traceLe.smul _).mono (norm_ownSource_mul_le t hb))
  -- The dipoles are linked through each sea, and through their pair phase.
  have link (s) (hs : s < 2) (t) (ht : t < 2) : OuterNormLe volume
      (fun r =>
        ‖jointDet complexPhase s t A (shift r B) a b - apartDet complexPhase s t A (shift r B) a b‖)
      (4 * exp (Λ s + Λ' t) * linkNorm (0 + strip_height c) m n) := by
    simp only [jointDet, apartDet, complexKick_shift, mul_comm (complexKick _ A _),
      add_comm (_ • sourceOp A), mul_comm (sourceDet _ (_ • sourceOp A)),
      add_comm (Λ s)] at second ⊢
    --> second : ∀ (t : ℕ) (r : Space), HolderCostLe (fun t_1 => complexKick (complexPhase t) B (t_1 - r)) … 0 (Λ' t)
    --> ⊢ (long)
    exact outerNormLe_sourceDet_sub (second t) (first s hs) (zero_add 1)
      ((entire t).kick.measurable B) ((entire s).kick.measurable A) hB hA
      ((norm_ownSource_mul_le t hb).trans (ite_le_one le_rfl zero_le_one))
      ((norm_ownSource_mul_le s ha).trans (ite_le_one le_rfl zero_le_one)) (mass t ht)
      (((square s hs).outerNormLe_kick hA).normLe (first s hs).integrable.1)
  have phase := ((add_zero (strip_height c)).symm ▸ square τ hτ).outerNormLe_pairPhase hA hB
  --> phase : OuterNormLe volume (fun r => ‖pairPhase (complexPhase τ) A (shift r B) - 1‖) (2 * √(max (length_swell 2 0 c) (length_swell 2 1 c)))
  refine ((((phase.const_mul (exp_nonneg (Λ 0 + Λ' τ))).add (link 0 two_pos τ hτ)).const_mul
    (exp_nonneg (Λ 1 + Λ' (1 - τ)))).add
    ((link 1 one_lt_two (1 - τ) (by omega)).const_mul (exp_nonneg (Λ 0 + Λ' τ)))).mono
    (le_of_eq ?_) |>.of_le fun r => ?_
  --> ⊢ rexp (Λ 1 + Λ' (1 - τ)) * (rexp (Λ 0 + Λ' τ) * (2 * √(max (length_swell 2 0 c) (length_swell 2 1 c))) + 4 * rexp (Λ 0 + Λ' τ) * linkNorm (0 + strip_height c) m n) + rexp (Λ 0 + Λ' τ) * (4 * rexp (Λ 1 + Λ' (1 - τ)) * linkNorm (0 + strip_height c) m n) = … * …
  · interval_cases τ <;> simp only [Λ, Λ', n, zero_add, exp_add, Nat.reduceSub, ite_true,
      one_ne_zero, ite_false, exp_zero] <;> ring
  -- We cut these links one at a time.
  --> r : Space
  --> ⊢ ‖withSources τ A (shift r B) a b‖ ≤ rexp (Λ 1 + Λ' (1 - τ)) * (rexp (Λ 0 + Λ' τ) * ‖pairPhase (complexPhase τ) A (shift r B) - 1‖ + ‖jointDet complexPhase 0 τ A (shift r B) a b - apartDet complexPhase 0 τ A (shift r B) a b‖) + rexp (Λ 0 + Λ' τ) * ‖jointDet complexPhase 1 (1 - τ) A (shift r B) a b - apartDet complexPhase 1 (1 - τ) A (shift r B) a b‖
  have det (s hs t) := ((first s hs).joint (second t r) (add_zero 1)).norm_le
  --> det : ∀ s < 2, ∀ (t : ℕ), ‖fredholmDet ((1 + compress fun t_1 => complexKick (complexPhase s) A t_1 * complexKick (complexPhase t) (shift r B) t_1 - 1) + (ownSource s a • sourceOp A + ownSource t b • sourceOp (shift r B)))‖ ≤ rexp (Λ s + Λ' t)
  have cut (φ j j' k k' : ℂ) :
      φ * (j * j') - k * k' = ((φ - 1) * j + (j - k)) * j' + k * (j' - k') := by ring
  have mul := @norm_mul_le_of_le ℂ _
  --> mul : ∀ {a₁ a₂ : ℂ} {r₁ r₂ : ℝ}, ‖a₁‖ ≤ r₁ → ‖a₂‖ ≤ r₂ → ‖a₁ * a₂‖ ≤ r₁ * r₂
  rw [withSources, cut]
  exact (norm_add_le_of_le
    (mul (norm_add_le_of_le (mul le_rfl (det 0 two_pos τ)) le_rfl) (det 1 one_lt_two _))
    (mul ((first 0 two_pos).apart (second τ r) (add_zero 1)) le_rfl)).trans_eq (by ring)

/-- **The correlation is square integrable**, also for complex ends. -/
theorem outerNormLe_joint (hA : EndsInStrip (strip_height c) A) (B : Dipole) :
    ∃ z, OuterNormLe volume (fun r => ‖joint A (ofDipole ((r, r) + B)) - z‖) (length_norm c) := by
  have hB : EndsInStrip 0 (ofDipole B) := by simp [EndsInStrip, ofDipole]
  have sub {F G : Space → ℂ} {a b} (hF : OuterNormLe volume (‖F ·‖) a)
      (hG : OuterNormLe volume (‖G ·‖) b) :=
    (hF.add hG).of_le fun _ => norm_sub_le _ _
  --> sub : ∀ {F G : Space → ℂ} {a b : ℝ}, OuterNormLe volume (fun x => ‖F x‖) a → OuterNormLe volume (fun x => ‖G x‖) b → OuterNormLe volume (fun x => ‖F x - G x‖) (a + b)
  have step {m : ℝ} (h : 0 < m) : ‖(m : ℂ)⁻¹‖ * m ≤ 1 ∧ ‖-(m : ℂ)⁻¹‖ * m ≤ 1 := by
    simp [abs_of_pos h, h.ne']
  -- We take the mixed difference with the strongest sources that are allowed.
  obtain ⟨a₀, b₀⟩ := And.intro hA.holeSize_pos hB.holeSize_pos
  --> a₀ : 0 < holeSize (strip_height c);  b₀ : 0 < holeSize 0
  have one {τ a b} := H.outerNormLe_withSources (τ := τ) (a := a) (b := b) hc hA hB
  --> one : ∀ {τ : ℕ} {a b : ℂ}, τ < 2 → ‖a‖ * holeSize (strip_height c) ≤ 1 → ‖b‖ * holeSize 0 ≤ 1 → have m := 2 * max (length_swell 1 0 0) (length_swell 1 1 0); have n := 2 * √(max (length_swell 2 0 c) (length_swell 2 1 c)); OuterNormLe volume (fun r => ‖withSources τ A (shift r (ofDipole B)) a b‖) (rexp 1 ^ 2 * rexp (strip_trace 1 0 c + strip_trace 1 1 c) * (n + 8 * linkNorm (strip_height c) m n))
  have row {τ a} (hτ ha) := sub (@one τ a _ hτ ha (step b₀).1) (one hτ ha (step b₀).2)
  have mixed {τ} (hτ : τ < 2) := sub (row hτ (step a₀).1) (row hτ (step a₀).2)
  have pos : 0 ≤ holeSize (strip_height c) * holeSize 0 / ν ^ 2 / 4 := by positivity
  refine ⟨2 / ν * complexMoment (complexKick (complexPhase 0) A) A *
      seaDet 1 (complexKick (complexPhase 1) A) * coherence dataPhase B,
    ((((mixed two_pos).add (mixed one_lt_two)).const_mul pos).mono (le_of_eq ?_)).of_le fun r => ?_⟩
  · simp only [length_norm, linkNorm, holeSize, strip_density_eq]; ring
  --> r : Space  ⊢ (long)
  refine le_of_eq_of_le (congrArg _ ?_)
    (norm_mul_le_of_le (Complex.norm_of_nonneg pos).le (norm_add_le _ _))
  have difference {x a b} (h) := @joint_sub_eq_sum x a b h A (shift r (ofDipole B))
  --> difference : ∀ {x a b : ℂ}, 4 * x * a * b = ↑(ν⁻¹ ^ 2) → have Φ := fun τ => withSources τ A (shift r (ofDipole B)); have single := fun A => complexMoment (complexKick (complexPhase 0) A) A * seaDet 1 (complexKick (complexPhase 1) A); joint A (shift r (ofDipole B)) - 2 * ↑(ν⁻¹ ^ 2) * single A * single (shift r (ofDipole B)) = x * ∑ τ ∈ range 2, (Φ τ a b - Φ τ a (-b) - (Φ τ (-a) b - Φ τ (-a) (-b)))
  --> ⊢ (long)
  simp only [sum_range_succ, sum_range_zero, zero_add] at difference
  rw [← difference (by norm_cast; field), ← coherence_translate r, shift_ofDipole_eq]
  simp [coherence, kickedGamma₁, Dipoles.bySpins, complexMoment_ofDipole,
    fun s => (continues_complexPhase s).kick_ofDipole]
  ring

end StripChecks

end Jellium.Sharp

end

end Jellium.Upper.Sharp.Lengths.Crude

section Jellium.Upper.Sharp.Lengths.Gaps

/-!
# Means of the size of the density matrix

The density matrix is large only where two ends nearly meet, and then the other ends keep away from
them. So we bound its mean by the probabilities of small gaps, under a spread weight or a random
axis.

The first dipole has a complex length, on leg `k` of route `ρ`, and the second has a real one
in class `j`. Gaps are counted in quarters, and sorted into *levels*. In a *double contact*, both
ends of the first dipole are near the second. The numerics are in `Errors.py`.

## Main statements

* `axisMeanLe_touches`: few axes bring the far end close.
* `exists_double` and `Spreads.integralLe_split` treat the double contacts and all other positions.
-/

open MeasureTheory Real Finset Numerics Jellium.Math Jellium.Kick Jellium.Growth
open scoped Shortcuts

noncomputable section

namespace Jellium.Sharp

/-- `N` is below the size for leg `k` and class `j`, at the real positions `X`, `Y` and `x`, `y` of
two dipoles. -/
structure Sized (N : ℝ) (ρ k j : ℕ) (X Y x y : Space) : Prop where
  first : length_span ρ k / 4 ≤ dist X Y
  second : length_least j / 4 ≤ dist x y
  apart : length_apart ρ k j / 4 ≤ dist (dist X Y) (dist x y)
  le {xx yy xy yx : ℕ} : xx / 4 ≤ dist X x → yy / 4 ≤ dist Y y → xy / 4 ≤ dist X y →
    yx / 4 ≤ dist Y x → N ≤ length_either ρ k j xx yy xy yx

/-- The gap lies in level `l`. -/
def InLevel (l : ℕ) (gap : ℝ) : Prop :=
  length_level l / 4 ≤ gap ∧ (l < length_levels → gap < length_level (l + 1) / 4)

/-- The gap between `X` and the nearer end of a dipole. -/
abbrev endGap (X x y : Space) : ℝ := min (dist X x) (dist X y)

variable {N w a V : ℝ} {ρ k j d l own xx xy : ℕ} {X Y x y : Space}

namespace Sized

variable (h : Sized N ρ k j X Y x y)
include h

theorem flip : Sized N ρ k j X Y y x :=
  ⟨h.first, dist_comm x y ▸ h.second, dist_comm x y ▸ h.apart,
    fun a b c d => (h.le c d a b).trans_eq (max_comm ..)⟩

theorem swap (e : length_lift ρ k 0 = length_lift ρ k 1) : Sized N ρ k j Y X x y :=
  ⟨dist_comm X Y ▸ h.first, h.second, dist_comm X Y ▸ h.apart,
    fun a b c d => (h.flip.le b a d c).trans_eq
      (by simp only [length_either, e]; exact congrArg₂ _ strip_size_swap strip_size_swap)⟩

/-- The triangle inequality bounds the other gaps. -/
theorem le_contact (hx : xx / 4 ≤ dist X x) (hy : xy / 4 ≤ dist X y) (hY : InLevel l (dist Y y))
    (near : dist Y y ≤ dist Y x) : N ≤ length_contact ρ k j xx xy l := by
  have third {g d : ℕ} {r : ℝ} (hg : g / 4 ≤ r) (hd : d / 4 ≤ r + dist Y y) :
      length_third g d l / 4 ≤ r := by
    obtain e | ⟨hl, e⟩ : length_third g d l = g ∨
        l < length_levels ∧ length_third g d l + length_level (l + 1) = d := by grind [length_third]
    · rwa [e]
    · rify at e; /-> e : ↑(length_third g d l) + ↑(length_level (l + 1)) = ↑d -/ linarith [hY.2 hl]
  exact h.le (third hx (h.apart.trans (dist_dist_dist_le ..))) hY.1
    (third hy (h.first.trans (dist_triangle_right ..)))
    (third (hY.1.trans near) (h.second.trans (dist_triangle_left ..)))

theorem le_even (hX : own / 4 ≤ endGap X x y) (hY : InLevel l (endGap Y x y)) :
    N ≤ length_contact ρ k j own own l := by
  rw [le_min_iff] at hX
  --> hX : ↑own / 4 ≤ dist X x ∧ ↑own / 4 ≤ dist X y
  obtain le | le := le_total (dist Y y) (dist Y x)
  --> le : dist Y y ≤ dist Y x
  exacts [h.le_contact hX.1 hX.2 (min_eq_right le ▸ hY) le,
    h.flip.le_contact hX.2 hX.1 (min_eq_left le ▸ hY) le]

/-- A tip can't be near both ends. -/
theorem le_tip (hρ : length_even_routes ≤ ρ) (hY : InLevel l (endGap Y x y)) :
    N ≤ length_size 0 ρ k j l := by
  wlog le : dist Y y ≤ dist Y x
  --> this : ∀ {N : ℝ} {ρ k j l : ℕ} {X Y x y : Space}, Sized N ρ k j X Y x y → length_even_routes ≤ ρ → InLevel l (endGap Y x y) → dist Y y ≤ dist Y x → N ≤ length_size 0 ρ k j l
  --> le : ¬dist Y y ≤ dist Y x
  · exact this h.flip hρ (by rwa [endGap, min_comm]) (le_of_not_ge le)
  --> le : dist Y y ≤ dist Y x
  rw [endGap, min_eq_right le] at hY
  --> hY : InLevel l (dist Y y)
  simp only [length_size, hρ.not_gt, ite_false, ite_true, le_max_iff]
  --> ⊢ N ≤ length_contact ρ k j (length_least j / 2) 0 l ∨ N ≤ length_contact ρ k j 0 (length_least j / 2) l
  refine (le_or_le_of_add_le_add ?_).imp (h.le_contact · (by simp) hY le)
    (h.le_contact (by simp) · hY le)
  --> ⊢ ↑(length_least j / 2) / 4 + ↑(length_least j / 2) / 4 ≤ dist X x + dist X y
  grw [← dist_triangle_left, ← h.second, Nat.cast_div_le]
  --> ⊢ ↑(length_least j) / ↑2 / 4 + ↑(length_least j) / ↑2 / 4 ≤ ↑(length_least j) / 4
  push_cast
  --> ⊢ ↑(length_least j) / 2 / 4 + ↑(length_least j) / 2 / 4 ≤ ↑(length_least j) / 4
  linarith

end Sized

/-- A gap lies in one of the levels below any that it doesn't reach. -/
theorem exists_level (start : length_level 0 = 0) (pos : 0 ≤ w) (h : w < length_level d / 4) :
    ∃ l < d, length_level l / 4 ≤ w ∧ w < length_level (l + 1) / 4 := by
  induction d with
  --> h : w < ↑(length_level 0) / 4  ⊢ ∃ l < 0, ↑(length_level l) / 4 ≤ w ∧ w < ↑(length_level (l + 1)) / 4
  | zero => simp [start, pos.not_gt] at h
  --> ih : w < ↑(length_level d) / 4 → ∃ l < d, ↑(length_level l) / 4 ≤ w ∧ w < ↑(length_level (l + 1)) / 4
  --> h : w < ↑(length_level (d + 1)) / 4
  --> ⊢ ∃ l < d + 1, ↑(length_level l) / 4 ≤ w ∧ w < ↑(length_level (l + 1)) / 4
  | succ d ih => grind

/-- A bound for each level is below a sum of steps. -/
theorem le_steps {M : ℕ → ℝ} (start : length_level 0 = 0) (pos : 0 ≤ w)
    (h : ∀ l, InLevel l w → N ≤ M l) :
    N ≤ M length_levels + ∑ l ∈ range length_levels,
      max (M l - M (l + 1)) 0 * if w < length_level (l + 1) / 4 then 1 else 0 := by
  unfold InLevel at h
  --> h : ∀ (l : ℕ), ↑(length_level l) / 4 ≤ w ∧ (l < length_levels → w < ↑(length_level (l + 1)) / 4) → N ≤ M l
  generalize length_levels = K at *
  --> K : ℕ;  h : ∀ (l : ℕ), ↑(length_level l) / 4 ≤ w ∧ (l < K → w < ↑(length_level (l + 1)) / 4) → N ≤ M l
  --> ⊢ N ≤ M K + ∑ l ∈ range K, max (M l - M (l + 1)) 0 * if w < ↑(length_level (l + 1)) / 4 then 1 else 0
  induction K with
  --> h : ∀ (l : ℕ), ↑(length_level l) / 4 ≤ w ∧ (l < 0 → w < ↑(length_level (l + 1)) / 4) → N ≤ M l
  --> ⊢ N ≤ M 0 + ∑ l ∈ range 0, max (M l - M (l + 1)) 0 * if w < ↑(length_level (l + 1)) / 4 then 1 else 0
  | zero => simpa using h 0 (by simp [start, pos])
  | succ K ih =>
    --> ih : (∀ (l : ℕ), ↑(length_level l) / 4 ≤ w ∧ (l < K → w < ↑(length_level (l + 1)) / 4) → N ≤ M l) → N ≤ M K + ∑ l ∈ range K, max (M l - M (l + 1)) 0 * if w < ↑(length_level (l + 1)) / 4 then 1 else 0
    --> h : ∀ (l : ℕ), ↑(length_level l) / 4 ≤ w ∧ (l < K + 1 → w < ↑(length_level (l + 1)) / 4) → N ≤ M l
    --> ⊢ N ≤ M (K + 1) + ∑ l ∈ range (K + 1), …
    obtain le | lt := le_or_gt (length_level (K + 1) / 4 : ℝ) w
    --> le : ↑(length_level (K + 1)) / 4 ≤ w
    · exact le_add_of_le_of_nonneg (h _ ⟨le, by simp⟩) (by positivity)
    --> lt : w < ↑(length_level (K + 1)) / 4
    grw [sum_range_succ, ite_eq_left lt, ← le_max_left (M K - _),
      ih fun l hl => h l ⟨hl.1, fun low => (Nat.lt_succ_iff_lt_or_eq.1 low).elim hl.2 (· ▸ lt)⟩]
    --> ⊢ (M K + ∑ l ∈ range K, …) ≤ M (K + 1) + ((∑ x ∈ range K, max (M x - M (x + 1)) 0 * if w < ↑(length_level (x + 1)) / 4 then 1 else 0) + (M K - M (K + 1)) * 1)
    linarith

/-- The mean of `f` over the axes is at most `a`. -/
def AxisMeanLe (f : Dir → ℝ) (a : ℝ) : Prop := Integrable f 𝕊 ∧ ∫ n, f n ∂𝕊 ≤ a

namespace AxisMeanLe

variable {f g : Dir → ℝ}

theorem const (a : ℝ) : AxisMeanLe (fun _ => a) a := by simp [AxisMeanLe]

theorem mono (h : AxisMeanLe f a) (le : a ≤ w) : AxisMeanLe f w := ⟨h.1, h.2.trans le⟩

theorem add (h : AxisMeanLe f a) (h' : AxisMeanLe g w) : AxisMeanLe (fun n => f n + g n) (a + w) :=
  ⟨h.1.add h'.1, by grw [integral_add h.1 h'.1, h.2, h'.2]⟩

theorem const_mul (h : AxisMeanLe f a) (hw : 0 ≤ w) : AxisMeanLe (w * f ·) (w * a) :=
  ⟨h.1.const_mul w, by grw [integral_const_mul, h.2]⟩

theorem sum {f : ℕ → Dir → ℝ} {a : ℕ → ℝ} (s : Finset ℕ) (h : ∀ i, AxisMeanLe (f i) (a i)) :
    AxisMeanLe (∑ i ∈ s, f i ·) (∑ i ∈ s, a i) :=
  ⟨integrable_finsetSum _ fun i _ => (h i).1,
    (integral_finsetSum _ fun i _ => (h i).1).trans_le (sum_le_sum fun i _ => (h i).2)⟩

theorem norm_le (h : AxisMeanLe f a) {F : Dir → ℂ} (le : ∀ n, ‖F n‖ ≤ f n) : ‖∫ n, F n ∂𝕊‖ ≤ a :=
  (norm_integral_le_of_norm_le h.1 (.of_forall le)).trans h.2

end AxisMeanLe

/-! ### A random axis -/

/-- The area of a spherical cap. -/
theorem measureReal_cap (ω : Dir) {c : ℝ} (hc : c ≤ 1) :
    (𝕊).real {n | c ≤ inner ℝ ω.1 n} ≤ (1 - c) / 2 := by
  have hm : Continuous fun n : Dir => inner ℝ ω.1 n := by fun_prop
  have e : Measure.map (fun n : Dir => inner ℝ ω.1 n) 𝕊 = heightMeasure :=
    ext_of_forall_integral_eq_of_IsFiniteMeasure fun f => by
      --> f : BoundedContinuousFunction ℝ ℝ
      --> ⊢ ∫ (x : ℝ), f x ∂Measure.map (fun n => inner ℝ ↑ω ↑n) 𝕊 = ∫ (x : ℝ), f x ∂heightMeasure
      rw [integral_map hm.aemeasurable f.continuous.aestronglyMeasurable]
      --> ⊢ ∫ (x : Dir), f (inner ℝ ↑ω ↑x) ∂𝕊 = ∫ (x : ℝ), f x ∂heightMeasure
      simpa [integral_complex_ofReal] using integral_dir_inner (f := (f ·)) (by fun_prop) ω
  refine (map_measureReal_apply hm.measurable measurableSet_Ici).ge.trans ?_
  --> ⊢ (Measure.map (fun n => inner ℝ ↑ω ↑n) 𝕊).real (Set.Ici c) ≤ (1 - c) / 2
  rw [e, heightMeasure, measureReal_ennreal_smul_apply,
    measureReal_restrict_apply measurableSet_Ici]
  --> ⊢ 2⁻¹.toReal * volume.real (Set.Ici c ∩ Set.Icc (-1) 1) ≤ (1 - c) / 2
  grw [measureReal_mono (s₂ := .Icc c 1) (by grind) (by simp)]
  --> ⊢ 2⁻¹.toReal * volume.real (Set.Icc c 1) ≤ (1 - c) / 2
  simp [hc, inv_mul_eq_div]

/-- The far end of a long dipole is seldom near a given point. -/
theorem measureReal_dist_lt_le (hd : d / 4 ≤ |w|) {g : ℕ} (h : g < d) (x : Space) :
    (𝕊).real {n | dist (w • n.1) x < g / 4} ≤ length_cap g d / 2 := by
  have d₀ := Nat.zero_lt_of_lt h
  --> d₀ : 0 < d
  have w₀ : w ≠ 0 := abs_pos.1 (hd.trans_lt' (by positivity))
  have small : (g / d : ℝ) ^ 2 ≤ 1 := by grw [h.le]; /-> ⊢ (↑d / ↑d) ^ 2 ≤ 1 -/ simp [d₀.ne']
  -- The axis must lie in a cap about the direction of that point.
  obtain ⟨ω, e⟩ := exists_dir (w⁻¹ • x)
  --> ω : Dir;  e : ‖w⁻¹ • x‖ • ↑ω = w⁻¹ • x
  rw [length_cap, ite_eq_left h]
  --> ⊢ 𝕊.real {n | dist (w • ↑n) x < ↑g / 4} ≤ (1 - √(1 - (↑g / ↑d) ^ 2)) / 2
  refine (measureReal_mono fun n hn => ?_).trans (measureReal_cap ω (by simp [sq_nonneg]))
  --> n : Dir;  hn : n ∈ {n | dist (w • ↑n) x < ↑g / 4}  ⊢ n ∈ {n | √(1 - (↑g / ↑d) ^ 2) ≤ inner ℝ ↑ω ↑n}
  grw [Set.mem_ofPred_eq, ← smul_inv_smul₀ w₀ x, dist_smul₀, norm_eq_abs, ← hd, ← e, dist_eq_norm',
    ← lt_div_iff₀' (by positivity), div_div_div_cancel_right₀ four_ne_zero] at hn
  --> hn : ‖‖w⁻¹ • x‖ • ↑ω - ↑n‖ < ↑g / ↑d
  replace hn := pow_lt_pow_left₀ hn (norm_nonneg _) two_ne_zero
  --> hn : ‖‖w⁻¹ • x‖ • ↑ω - ↑n‖ ^ 2 < (↑g / ↑d) ^ 2
  rw [norm_sub_sq_real, Dir.norm_smul, sq_abs, n.norm, real_inner_smul_left] at hn
  --> hn : ‖w⁻¹ • x‖ ^ 2 - 2 * (‖w⁻¹ • x‖ * inner ℝ ↑ω ↑n) + 1 ^ 2 < (↑g / ↑d) ^ 2
  exact sqrt_le_iff.2 ⟨by nlinarith [norm_nonneg (w⁻¹ • x)], by
    --> ⊢ 1 - (↑g / ↑d) ^ 2 ≤ inner ℝ ↑ω ↑n ^ 2
    linarith [sq_nonneg (‖w⁻¹ • x‖ - inner ℝ ω.1 n)]⟩

/-- The far end of a long dipole is seldom near either of two given points. -/
theorem measureReal_near_le (hd : d / 4 ≤ |w|) (x y : Space) (g : ℕ) :
    (𝕊).real {n | min (dist (w • n.1) x) (dist (w • n.1) y) < g / 4} ≤ length_cap g d := by
  by_cases h : g < d
  --> h : g < d
  · simp only [min_lt_iff, Set.ofPred_or]
    --> ⊢ 𝕊.real ({a | dist (w • ↑a) x < ↑g / 4} ∪ {a | dist (w • ↑a) y < ↑g / 4}) ≤ length_cap g d
    grw [measureReal_union_le, measureReal_dist_lt_le hd h, measureReal_dist_lt_le hd h, add_halves]
  --> h : ¬g < d
  · exact measureReal_le_one.trans (ite_eq_right h).ge

/-- This is 1 if `X` is below level `l` of the dipole that is moved by `r`, and otherwise 0. -/
def touches (l : ℕ) (X x y r : Space) : ℝ :=
  if endGap X (r + x) (r + y) < length_level l / 4 then 1 else 0

theorem touches_mem (l : ℕ) (X x y r : Space) : touches l X x y r ∈ Set.Icc 0 1 := by
  unfold touches; /-> ⊢ (if endGap X (r + x) (r + y) < ↑(length_level l) / 4 then 1 else 0) ∈ Set.Icc 0 1 -/ split <;> simp

theorem touches_sub (r : Space) : touches l (Y - X) x y (r - X) = touches l Y x y r := by
  simp only [touches, endGap, sub_add_eq_add_sub, dist_sub_right]

@[fun_prop] theorem measurable_touches :
    Measurable fun p : Space × Space => touches l p.1 x y p.2 :=
  .ite (measurableSet_lt (by unfold endGap; fun_prop) measurable_const) measurable_const
    measurable_const

theorem axisMeanLe_touches (hd : d / 4 ≤ |w|) (l : ℕ) (x y r : Space) :
    AxisMeanLe (fun n => touches l (w • n) x y r) (length_cap (length_level l) d) :=
  have h : MeasurableSet {n : Dir | endGap (w • n) (r + x) (r + y) < length_level l / 4} :=
    measurableSet_lt (by unfold endGap; fun_prop) measurable_const
  ⟨(integrable_const 1).indicator h,
    (integral_indicator_one h).trans_le (measureReal_near_le hd ..)⟩

/-! ### A spread weight -/

/-- The positions that touch fill two balls. -/
theorem integralLe_touches (l : ℕ) (X x y : Space) :
    IntegralLe (touches l X x y) (length_balls l / 2) := by
  have ball (x) := IntegralLe.of_eq
    ((integrableOn_const (C := (1 : ℝ))
      (measure_ball_lt_top (x := X - x) (r := length_level l / 4)).ne).integrable_indicator
      measurableSet_ball)
    (integral_indicator_one measurableSet_ball)
  --> ball : ∀ (x : Space), IntegralLe ((Metric.ball (X - x) (↑(length_level l) / 4)).indicator fun x => 1) (volume.real (Metric.ball (X - x) (↑(length_level l) / 4)))
  refine (((ball x).add (ball y)).of_le fun r => ?_).mono (le_of_eq ?_)
  --> r : Space
  --> ⊢ touches l X x y r ≤ (Metric.ball (X - x) (↑(length_level l) / 4)).indicator (fun x => 1) r + (Metric.ball (X - y) (↑(length_level l) / 4)).indicator (fun x => 1) r
  · simp only [touches, Set.indicator, Metric.mem_ball, min_lt_iff, dist_comm X,
      dist_sub_eq_dist_add_right]
    --> ⊢ (if dist (r + x) X < ↑(length_level l) / 4 ∨ dist (r + y) X < ↑(length_level l) / 4 then 1 else 0) ≤ (if dist (r + x) X < ↑(length_level l) / 4 then 1 else 0) + if dist (r + y) X < ↑(length_level l) / 4 then 1 else 0
    grind
  --> ⊢ volume.real (Metric.ball (X - x) (↑(length_level l) / 4)) + volume.real (Metric.ball (X - y) (↑(length_level l) / 4)) = length_balls l / 2
  · simp (disch := positivity) only [Measure.real, EuclideanSpace.volume_ball_fin_three,
      ENNReal.toReal_mul, ENNReal.toReal_pow, ENNReal.toReal_ofReal, length_balls]
    --> ⊢ (↑(length_level l) / 4) ^ 3 * (π * 4 / 3) + (↑(length_level l) / 4) ^ 3 * (π * 4 / 3) = 4 * (π * 4 / 3 * (↑(length_level l) / 4) ^ 3) / 2
    ring

/-- The volume in which both ends touch is small for most axes. -/
theorem exists_double (hd : d / 4 ≤ |w|) (x y : Space) (l m : ℕ) :
    ∃ v, AxisMeanLe v (length_balls l / 2 * length_cap (length_level m) d) ∧
      ∀ (n : Dir) X,
        IntegralLe (fun r => touches l X x y r * touches m (X + w • n) x y r) (v n) := by
  have first := integralLe_touches l 0 x y
  --> first : IntegralLe (touches l 0 x y) (length_balls l / 2)
  have pos (l X r) := (touches_mem l X x y r).1
  --> pos : ∀ (l : ℕ) (X r : Space), 0 ≤ touches l X x y r
  have one (X r) : ‖touches m X x y r‖ ≤ 1 := (norm_of_nonneg (pos ..)).trans_le (touches_mem ..).2
  have hi := first.integrable (by fun_prop) (pos _ _)
  --> hi : Integrable (touches l 0 x y) volume
  have both := (hi.comp_snd 𝕊).mul_bdd (Measurable.aestronglyMeasurable (by fun_prop))
    (.of_forall fun p => one (w • p.1) p.2)
  --> both : Integrable (fun x_1 => touches l 0 x y x_1.2 * touches m (w • ↑x_1.1) x y x_1.2) (𝕊.prod volume)
  have cap := axisMeanLe_touches hd m x y
  --> cap : ∀ (r : Space), AxisMeanLe (fun n => touches m (w • ↑n) x y r) (length_cap (length_level m) d)
  refine ⟨_, ⟨both.integral_prod_left, ?_⟩, fun n X =>
    ((IntegralLe.of_eq (hi.mul_bdd (Measurable.aestronglyMeasurable (by fun_prop))
      (.of_forall (one (w • n)))) rfl).comp_sub X).of_le
      fun r => by rw [← touches_sub (X := X) r, ← touches_sub (X := X) r]; /-> n : Dir;  X r : Space  ⊢ touches l (X - X) x y (r - X) * touches m (X + w • ↑n - X) x y (r - X) ≤ touches l 0 x y (r - X) * touches m (w • ↑n) x y (r - X) -/ simp⟩
  --> ⊢ ∫ (n : Dir), ∫ (y_1 : Space), touches l 0 x y (n, y_1).2 * touches m (w • ↑(n, y_1).1) x y (n, y_1).2 ∂𝕊 ≤ length_balls l / 2 * length_cap (length_level m) d
  have := (integral_nonneg fun _ => pos ..).trans (cap 0).2
  --> this : 0 ≤ length_cap (length_level m) d
  grw [integral_integral_swap both, ← first.integral_le (pos _ _), ← integral_mul_const]
  --> ⊢ ∫ (y_1 : Space), ∫ (x_1 : Dir), touches l 0 x y (x_1, y_1).2 * touches m (w • ↑(x_1, y_1).1) x y (x_1, y_1).2 ∂𝕊 ≤ ∫ (a : Space), touches l 0 x y a * length_cap (length_level m) d
  exact integral_mono both.integral_prod_right (hi.mul_const _)
    fun r => ((cap r).const_mul (pos ..)).2

/-- The part of the size that we set apart, for the double contacts in which `Y` is nearer. -/
def doubleSize (ρ k j split : ℕ) (X Y x y r : Space) : ℝ :=
  ∑ m ∈ range split, ∑ l ∈ range (m + 1),
    |length_contact ρ k j (length_level m) (length_level m) l| *
      (touches (l + 1) Y x y r * touches (m + 1) X x y r)

theorem doubleSize_nonneg (s : ℕ) (X Y r : Space) : 0 ≤ doubleSize ρ k j s X Y x y r := by
  unfold doubleSize touches; /-> ⊢ 0 ≤ ∑ m ∈ range s, ∑ l ∈ range (m + 1), |length_contact ρ k j (length_level m) (length_level m) l| * ((if endGap Y (r + x) (r + y) < ↑(length_level (l + 1)) / 4 then 1 else 0) * if endGap X (r + x) (r + y) < ↑(length_level (m + 1)) / 4 then 1 else 0) -/ positivity

variable (start : length_level 0 = 0) (hρ : ρ < length_even_routes)
include start hρ

/-- A position is a double contact, or else the second gap is large. -/
theorem Sized.le_split {r : Space} (h : Sized N ρ k j X Y (r + x) (r + y))
    (near : endGap Y (r + x) (r + y) ≤ endGap X (r + x) (r + y)) (s : ℕ) :
    N ≤ doubleSize ρ k j (s * length_split ρ k) X Y x y r ∨
    ∀ l, InLevel l (endGap Y (r + x) (r + y)) → N ≤ length_size s ρ k j l := by
  refine (lt_or_ge (endGap X (r + x) (r + y)) (length_level (s * length_split ρ k) / 4)).imp
    (fun lt => ?_) fun le l hl => ?_
  --> lt : endGap X (r + x) (r + y) < ↑(length_level (s * length_split ρ k)) / 4
  --> ⊢ N ≤ doubleSize ρ k j (s * length_split ρ k) X Y x y r
  · obtain ⟨m, hm, low, high⟩ := exists_level start (by positivity) lt
    --> m : ℕ;  hm : m < s * length_split ρ k;  low : ↑(length_level m) / 4 ≤ endGap X (r + x) (r + y)
    --> high : endGap X (r + x) (r + y) < ↑(length_level (m + 1)) / 4
    obtain ⟨l, hl, low', high'⟩ := exists_level start (by positivity) (near.trans_lt high)
    --> l : ℕ;  hl : l < m + 1;  low' : ↑(length_level l) / 4 ≤ endGap Y (r + x) (r + y)
    --> high' : endGap Y (r + x) (r + y) < ↑(length_level (l + 1)) / 4
    unfold doubleSize touches
    --> ⊢ N ≤ ∑ m ∈ range (s * length_split ρ k), ∑ l ∈ range (m + 1), |length_contact ρ k j (length_level m) (length_level m) l| * ((if endGap Y (r + x) (r + y) < ↑(length_level (l + 1)) / 4 then 1 else 0) * if endGap X (r + x) (r + y) < ↑(length_level (m + 1)) / 4 then 1 else 0)
    grw [← single_le_sum (fun _ _ => by positivity) (mem_range.2 hm),
      ← single_le_sum (fun _ _ => by positivity) (mem_range.2 hl), ite_eq_left high,
      ite_eq_left high', ← le_abs_self, h.le_even low ⟨low', fun _ => high'⟩, mul_one, mul_one]
  --> le : ↑(length_level (s * length_split ρ k)) / 4 ≤ endGap X (r + x) (r + y);  l : ℕ
  --> hl : InLevel l (endGap Y (r + x) (r + y))
  · simp only [length_size, hρ, ite_true]
    --> ⊢ N ≤ length_contact ρ k j (max (length_level l) (length_level (s * length_split ρ k))) (max (length_level l) (length_level (s * length_split ρ k))) l
    exact h.le_even (max_rec' (fun n : ℕ => (n / 4 : ℝ) ≤ _) (hl.1.trans near) le) hl

/-- **The mean size**, but for the double contacts. -/
theorem Spreads.integralLe_split {f F : Space → ℝ} (hf : Spreads f a V) (pos : ∀ r, 0 ≤ f r)
    (e : length_lift ρ k 0 = length_lift ρ k 1) (h : ∀ r, Sized (F r) ρ k j X Y (r + x) (r + y))
    (s : ℕ) :
    letI D := doubleSize ρ k j (s * length_split ρ k)
    IntegralLe (fun r => f r * (F r - (D X Y x y r + D Y X x y r)))
      (a * length_split_mean s ρ k j V) := by
  let T (l r) := max (touches l Y x y r) (touches l X x y r)
  have T₀ (l r) : 0 ≤ T l r := le_max_of_le_left (touches_mem ..).1
  -- The chance of a contact is at most the volume of four balls, over that of the weight.
  have chance (l) :
      IntegralLe (fun r => f r * T l r) (a * if 0 < V then min 1 (length_balls l / V) else 1) := by
    have whole := (hf.total.of_le fun r => mul_le_of_le_one_right (b := T l r) (pos r)
      (max_le (touches_mem ..).2 (touches_mem ..).2)).mono (mul_one _).ge
    --> whole : IntegralLe (fun r => f r * T l r) (a * 1)
    split; swap; /-> h✝ : ¬0 < V  ⊢ IntegralLe (fun r => f r * T l r) (a * 1) -/ exact whole
    --> h✝ : 0 < V  ⊢ IntegralLe (fun r => f r * T l r) (a * min 1 (length_balls l / V))
    have top (r) := (le_div_iff₀ ‹_›).2 (hf.top r)
    --> top : ∀ (r : Space), f r ≤ a / V
    exact min_rec' (IntegralLe _ <| a * ·) whole
      (((((integralLe_touches l Y x y).add (integralLe_touches l X x y)).const_mul
        ((pos 0).trans (top 0))).of_le fun r =>
          mul_le_mul (top r) (max_le_add_of_nonneg (touches_mem ..).1 (touches_mem ..).1) (T₀ ..)
            ((pos 0).trans (top 0))).mono (le_of_eq (by ring)))
  rw [length_split_mean, mul_add, mul_sum, mul_comm a]
  --> ⊢ IntegralLe … (|length_size s ρ k j length_levels| * a + ∑ i ∈ range length_levels, a * (length_excess s ρ k j i * if 0 < V then min 1 (length_balls (i + 1) / V) else 1))
  simp only [mul_left_comm a]
  --> ⊢ IntegralLe … (… + ∑ x ∈ range length_levels, length_excess s ρ k j x * (a * if 0 < V then min 1 (length_balls (x + 1) / V) else 1))
  refine ((hf.total.const_mul (abs_nonneg _)).add
    (.sum fun l _ => (chance _).const_mul (le_max_right ..))).of_le fun r => ?_
  --> r : Space
  --> ⊢ … ≤ |length_size s ρ k j length_levels| * f r + ∑ i ∈ range length_levels, max (length_size s ρ k j i - length_size s ρ k j (i + 1)) 0 * (f r * T (i + 1) r)
  simp only [mul_left_comm _ (f r), ← mul_sum, mul_comm |_|, ← mul_add, T]
  --> ⊢ … ≤ f r * (|length_size s ρ k j length_levels| + ∑ i ∈ range length_levels, … * max (touches (i + 1) Y x y r) (touches (i + 1) X x y r))
  refine mul_le_mul_of_nonneg_left ?_ (pos r)
  -- Let `Y` be the nearer end.
  --> ⊢ F r - … ≤ |length_size s ρ k j length_levels| + …
  specialize h r
  --> h : Sized (F r) ρ k j X Y (r + x) (r + y)
  clear chance T₀ T
  wlog near : endGap Y (r + x) (r + y) ≤ endGap X (r + x) (r + y) generalizing X Y
  --> this : ∀ {X Y : Space}, Sized (F r) ρ k j X Y (r + x) (r + y) → endGap Y (r + x) (r + y) ≤ endGap X (r + x) (r + y) → F r - (doubleSize ρ k j (s * length_split ρ k) X Y x y r + doubleSize ρ k j (s * length_split ρ k) Y X x y r) ≤ |length_size s ρ k j length_levels| + ∑ i ∈ range length_levels, max (length_size s ρ k j i - length_size s ρ k j (i + 1)) 0 * max (touches (i + 1) Y x y r) (touches (i + 1) X x y r)
  --> near : ¬endGap Y (r + x) (r + y) ≤ endGap X (r + x) (r + y)
  · simpa only [add_comm (doubleSize _ _ _ _ Y ..), max_comm (touches _ X ..)] using
      this (h.swap e) (le_of_not_ge near)
  --> near : endGap Y (r + x) (r + y) ≤ endGap X (r + x) (r + y)
  grw [← doubleSize_nonneg _ Y X, add_zero]
  --> ⊢ F r - doubleSize ρ k j (s * length_split ρ k) X Y x y r ≤ |length_size s ρ k j length_levels| + ∑ i ∈ range length_levels, max (length_size s ρ k j i - length_size s ρ k j (i + 1)) 0 * max (touches (i + 1) Y x y r) (touches (i + 1) X x y r)
  obtain le | le := h.le_split start hρ near s
  --> le : F r ≤ doubleSize ρ k j (s * length_split ρ k) X Y x y r
  · exact (sub_nonpos.2 le).trans (by unfold touches; /-> ⊢ 0 ≤ |length_size s ρ k j length_levels| + ∑ i ∈ range length_levels, … * max (if endGap Y (r + x) (r + y) < ↑(length_level (i + 1)) / 4 then 1 else 0) (if endGap X (r + x) (r + y) < ↑(length_level (i + 1)) / 4 then 1 else 0) -/ positivity)
  --> le : ∀ (l : ℕ), InLevel l (endGap Y (r + x) (r + y)) → F r ≤ length_size s ρ k j l
  grw [← doubleSize_nonneg, sub_zero, le_steps start (by positivity) le, ← le_abs_self]
  --> ⊢ (length_size s ρ k j length_levels + ∑ l ∈ range length_levels, max (length_size s ρ k j l - length_size s ρ k j (l + 1)) 0 * if endGap Y (r + x) (r + y) < ↑(length_level (l + 1)) / 4 then 1 else 0) ≤ length_size s ρ k j length_levels + …
  gcongr
  --> l : ℕ;  a✝ : l ∈ range length_levels
  --> ⊢ (if … then 1 else 0) ≤ max (touches (l + 1) Y x y r) (touches (l + 1) X x y r)
  exact le_max_left ..

end Jellium.Sharp

end

end Jellium.Upper.Sharp.Lengths.Gaps

section Jellium.Upper.Sharp.Lengths.Response

/-!
# The density of the electrons near a complex dipole

If the second dipole is a point, the density matrix is the response of the first to a weak field. A
field of mean zero changes the weight of the sea only at second order. So by Cauchy's estimate the
response is no larger than the shot noise of the electrons, however far the kick reaches.

We need this for the Coulomb energy of a dipole's charge with a bare electron, which isn't neutral,
and so falls slowly.

## Main statements

* `responds_fredholmDet`: the derivative of a determinant.
* `StripChecks.norm_integral_point_le`: the bound, by the `L²` norm of the field.
-/

open MeasureTheory Real Finset Filter Numerics Jellium.Math Jellium.Kick Jellium.Growth
open scoped Shortcuts Topology

noncomputable section

namespace Jellium.Sharp

variable {T : Orbital →L[ℂ] Orbital} {g u K : Space → ℂ} {r : ℝ}

/-! ### The derivative of a determinant -/

/-- A property of invertible operators holds for all that have a determinant, if it extends along
every line of rank one. -/
theorem of_invertible {P : (Orbital →L[ℂ] Orbital) → Prop} (unit : ∀ S, HasDet S → IsUnit S → P S)
    (line : ∀ S a b, ∀ c ≠ (0 : ℂ), HasDet S → P S → P (S + c • ketBra a b) → P (S + ketBra a b))
    (hT : HasDet T) : P T := by
  classical
  have finite {ι : Type} (s : Finset ι) (a b : ι → Orbital) (S) (hS : HasDet S) (h : IsUnit S) :
      P (S + ∑ i ∈ s, ketBra (a i) (b i)) := by
    induction s using Finset.induction generalizing S with
    --> ⊢ P (S + ∑ i ∈ ∅, ketBra (a i) (b i))
    | empty => simpa using unit S hS h
    | insert i s hi ih =>
      --> i : ι;  hi : i ∉ s
      --> ih : ∀ (S : Orbital →L[ℂ] Orbital), HasDet S → IsUnit S → P (S + ∑ i ∈ s, ketBra (a i) (b i))
      --> ⊢ P (S + ∑ i ∈ insert i s, ketBra (a i) (b i))
      have near : ∀ᶠ c in 𝓝 (0 : ℂ), IsUnit (S + c • ketBra (a i) (b i)) :=
        Continuous.tendsto' (f := fun c : ℂ => S + c • _) (by fun_prop) 0 S
          (by module) (Units.isOpen.mem_nhds h)
      obtain ⟨c, ne, hc⟩ :=
        ((eventually_mem_nhdsWithin (s := {0}ᶜ)).and (nhdsWithin_le_nhds near)).exists
      --> c : ℂ;  ne : c ∈ {0}ᶜ;  hc : IsUnit (S + c • ketBra (a i) (b i))
      rw [sum_insert hi, ← add_assoc, add_right_comm]
      --> ⊢ P (S + ∑ x ∈ s, ketBra (a x) (b x) + ketBra (a i) (b i))
      exact line _ _ _ c ne (hS.add (.sum _ fun _ => isTraceClass_ketBra ..)) (ih S hS h)
        (add_right_comm S .. ▸ ih _ (hS.add ((isTraceClass_ketBra ..).smul c)) hc)
  -- But for a part of finite rank, `T` is close to 1.
  obtain ⟨s, small⟩ := (hT.sub_one.isHS.tendsto_mul_basisProj.eventually_lt_const one_pos).exists
  --> s : Finset (BasisIndex Orbital);  small : hsNorm (T - 1 - (T - 1) * basisProj s) < 1
  have rest := hT.sub_one.sub (hT.sub_one.mul_right (basisProj s))
  --> rest : IsTraceClass (T - 1 - (T - 1) * basisProj s)
  convert finite (univ : Finset s) (fun i => (T - 1) (fixedBasis i.1)) (fixedBasis ·.1) _
    (HasDet.one.add rest) (sub_neg_eq_add (1 : Orbital →L[ℂ] Orbital) _ ▸
      isUnit_one_sub_of_norm_lt_one (by grw [norm_neg, rest.isHS.norm_le]; /-> ⊢ hsNorm (T - 1 - (T - 1) * basisProj s) < 1 -/ exact small))
  --> ⊢ T = 1 + (T - 1 - (T - 1) * basisProj s) + ∑ i, ketBra ((T - 1) (fixedBasis ↑i)) (fixedBasis ↑i)
  rw [← mul_basisProj]; /-> ⊢ T = 1 + (T - 1 - (T - 1) * basisProj s) + (T - 1) * basisProj s -/ abel

/-- `F` has the derivative `∫ f` at 0. -/
def Responds (F : ℂ → ℂ) (f : Space → ℂ) : Prop := Integrable f ∧ HasDerivAt F (∫ y, f y) 0

theorem Responds.combine {F G E : ℂ → ℂ} {f e : Space → ℂ} (h : Responds F f) (h' : Responds G g)
    (a b : ℂ) (eq : ∀ z, E z = a * F z + b * G z) (eq' : ∀ y, e y = a * f y + b * g y) :
    Responds E e := by
  rw [funext eq, funext eq', Responds, integral_add (h.1.const_mul a) (h'.1.const_mul b),
    integral_const_mul, integral_const_mul]
  --> ⊢ Integrable (fun x => a * f x + b * g x) volume ∧ HasDerivAt (fun x => a * F x + b * G x) ((a * ∫ (a : Space), f a) + b * ∫ (a : Space), g a) 0
  exact ⟨(h.1.const_mul a).add (h'.1.const_mul b), (h.2.const_mul a).add (h'.2.const_mul b)⟩

/-- **Jacobi's formula**, for an operator that may be singular. -/
theorem responds_fredholmDet (hg : Integrable g) (hT : HasDet T) :
    Responds (fun z => fredholmDet (T + z • compress g))
      fun y => g y * minor T (fermiVec 1 y) (fermiVec 1 y) := by
  have hC := (isFrame_fermiVec 1).isTraceClass_mixture hg
  --> hC : IsTraceClass (mixture volume (fermiVec 1) g)
  refine of_invertible
    (P := fun T => Responds (fun z => fredholmDet (T + z • compress g))
      fun y => g y * minor T (fermiVec 1 y) (fermiVec 1 y))
    (fun S hS unit => ?_) (fun S a b c ne hS h h' => ?_) hT
  --> S : Orbital →L[ℂ] Orbital;  hS : HasDet S;  unit : IsUnit S
  --> ⊢ Responds (fun z => fredholmDet (S + z • compress g)) fun y => g y * minor S (fermiVec 1 y) (fermiVec 1 y)
  · obtain ⟨R, e⟩ := unit.exists_right_inv
    --> R : Orbital →L[ℂ] Orbital;  e : S * R = 1
    have each (f) : minor S f f = fredholmDet S * inner ℂ f (R f) := by
      simpa [minor, show ketBra (0 : Orbital) f = 0 by ext1; simp] using
        minor_right hS (h := R f) (b := f) (q := 0) (c := 0) (b' := 0)
          (by simpa using congr($e f)) f
    have trace := (isFrame_fermiVec 1).hsInner_mixture hg (star R)
    --> trace : hsInner (star R) (mixture volume (fermiVec 1) g) = ∫ (x : Space), g x * inner ℂ ((star R) (fermiVec 1 x)) (fermiVec 1 x) ∂volume
    rw [hsInner, star_star] at trace
    --> trace : Math.trace (R * mixture volume (fermiVec 1) g) = …
    simp only [Responds, each, mul_left_comm (g _), integral_const_mul]
    --> ⊢ Integrable (fun y => fredholmDet S * (g y * inner ℂ (fermiVec 1 y) (R (fermiVec 1 y)))) volume ∧ HasDerivAt … (fredholmDet S * ∫ (a : Space), g a * inner ℂ (fermiVec 1 a) (R (fermiVec 1 a))) 0
    have := continuous_fermiVec 1
    --> this : Continuous (fermiVec 1)
    refine ⟨.const_mul (hg.mul_bdd (c := √ν * (‖R‖ * √ν)) (by fun_prop) (.of_forall fun y => ?_)) _,
      ?_⟩
    --> y : Space  ⊢ ‖inner ℂ (fermiVec 1 y) (R (fermiVec 1 y))‖ ≤ √ν * (‖R‖ * √ν)
    · grw [norm_inner_le_norm, R.le_opNorm, norm_fermiVec_eq]
    --> ⊢ HasDerivAt (fun z => fredholmDet (S + z • compress g)) (fredholmDet S * ∫ (a : Space), g a * inner ℂ (fermiVec 1 a) (R (fermiVec 1 a))) 0
    · simpa [mul_add, ← mul_assoc, e, trace, ContinuousLinearMap.star_eq_adjoint,
          ContinuousLinearMap.adjoint_inner_left] using
        hS.hasDerivAt_fredholmDet (hC.mul_left R)
  -- Both sides are affine along the line.
  --> S : Orbital →L[ℂ] Orbital;  a b : Orbital;  c : ℂ;  ne : c ≠ 0;  hS : HasDet S
  --> h : Responds (fun z => fredholmDet (S + z • compress g)) fun y => g y * minor S (fermiVec 1 y) (fermiVec 1 y)
  --> h' : Responds (fun z => fredholmDet (S + c • ketBra a b + z • compress g)) fun y => g y * minor (S + c • ketBra a b) (fermiVec 1 y) (fermiVec 1 y)
  --> ⊢ Responds (fun z => fredholmDet (S + ketBra a b + z • compress g)) fun y => g y * minor (S + ketBra a b) (fermiVec 1 y) (fermiVec 1 y)
  have affine {C} (hC : IsTraceClass C) : fredholmDet (S + ketBra a b + C) =
      (1 - c⁻¹) * fredholmDet (S + C) + c⁻¹ * fredholmDet (S + c • ketBra a b + C) := by
    have := (hS.add hC).minorDet_add_smul_ketBra (a := ![]) (b := ![]) c a b
    --> this : minorDet (S + C + c • ketBra a b) ![] ![] = minorDet (S + C) ![] ![] + c * (minorDet (S + C + ketBra a b) ![] ![] - minorDet (S + C) ![] ![])
    simp only [minorDet, add_right_comm S C] at this
    --> this : fredholmDet (S + c • ketBra a b + C) = fredholmDet (S + C) + c * (fredholmDet (S + ketBra a b + C) - fredholmDet (S + C))
    rw [this]; /-> ⊢ fredholmDet (S + ketBra a b + C) = (1 - c⁻¹) * fredholmDet (S + C) + c⁻¹ * (fredholmDet (S + C) + c * (fredholmDet (S + ketBra a b + C) - fredholmDet (S + C))) -/ field
  refine h.combine h' _ _ (fun z => affine (hC.smul z)) fun y => ?_
  --> y : Space
  --> ⊢ … = (1 - c⁻¹) * (g y * minor S (fermiVec 1 y) (fermiVec 1 y)) + c⁻¹ * (g y * minor (S + c • ketBra a b) (fermiVec 1 y) (fermiVec 1 y))
  have plain := affine (hC.smul 0)
  --> plain : fredholmDet (S + ketBra a b + 0 • mixture volume (fermiVec 1) g) = (1 - c⁻¹) * fredholmDet (S + 0 • mixture volume (fermiVec 1) g) + c⁻¹ * fredholmDet (S + c • ketBra a b + 0 • mixture volume (fermiVec 1) g)
  simp only [zero_smul, add_zero] at plain
  --> plain : fredholmDet (S + ketBra a b) = (1 - c⁻¹) * fredholmDet S + c⁻¹ * fredholmDet (S + c • ketBra a b)
  simp only [minor, affine (isTraceClass_ketBra ..), plain]
  ring

/-! ### The sea in a weak field -/

/-- The kick `u`, in the field `z K`. -/
def inField (u K : Space → ℂ) (z : ℂ) (t : Space) : ℂ := u t * (1 + z * K t)

section

variable (hu : Integrable (u · - 1)) (hK : Integrable fun t => u t * K t)
include hu hK

theorem integrable_inField (z : ℂ) : Integrable (inField u K z · - 1) :=
  (hu.fun_add (hK.const_mul z)).congr (.of_forall fun _ => by simp only [inField]; /-> ⊢ u x✝ - 1 + z * (u x✝ * K x✝) = u x✝ * (1 + z * K x✝) - 1 -/ ring)

/-- The response to a field is the density. -/
theorem responds_sourceDet (hT : IsTraceClass T) :
    Differentiable ℂ (fun z => sourceDet (inField u K z) T) ∧
    Responds (fun z => sourceDet (inField u K z) T) fun y =>
      u y * K y * (sourceDet u (T + sourceOp (ofDipole (y, y))) - sourceDet u T) := by
  have frame := isFrame_fermiVec 1
  --> frame : IsFrame (fermiVec 1) (fermiKernel 1 0)
  have det := (HasDet.one.add (frame.isTraceClass_mixture hu)).add hT
  --> det : HasDet ((1 + mixture volume (fermiVec 1) fun x => u x - 1) + T)
  have e (z) : compress (inField u K z · - 1) =
      compress (u · - 1) + z • compress fun t => u t * K t := by
    refine .trans (congrArg _ (funext fun _ => by rw [inField]; /-> x✝ : Space  ⊢ u x✝ * (1 + z * K x✝) - 1 = u x✝ - 1 + z * (u x✝ * K x✝) -/ ring))
      ((frame.mixture_add hu (hK.const_mul z)).trans (congrArg _ ?_))
    --> ⊢ (mixture volume (fermiVec 1) fun x => z * (u x * K x)) = z • compress fun t => u t * K t
    refine ContinuousLinearMap.ext fun v => ext_inner_left ℂ fun w => ?_
    --> v w : Orbital  ⊢ inner ℂ w (… v) = inner ℂ w ((z • compress fun t => u t * K t) v)
    rw [smul_apply, inner_smul_right, frame.inner_mixture (hK.const_mul z), frame.inner_mixture hK]
    --> ⊢ ∫ (x : Space), z * (u x * K x) * (inner ℂ (fermiVec 1 x) v * inner ℂ w (fermiVec 1 x)) ∂volume = z * ∫ (x : Space), u x * K x * (inner ℂ (fermiVec 1 x) v * inner ℂ w (fermiVec 1 x)) ∂volume
    simp only [mul_assoc, integral_const_mul]
  simp only [sourceDet, e, ← add_assoc, add_right_comm _ (_ • _) T, sourceOp_ofDipole]
  --> ⊢ (Differentiable ℂ fun z => fredholmDet ((1 + compress fun x => u x - 1) + T + z • compress fun t => u t * K t)) ∧ Responds (fun z => fredholmDet ((1 + compress fun x => u x - 1) + T + z • compress fun t => u t * K t)) fun y => u y * K y * (fredholmDet ((1 + compress fun x => u x - 1) + T + ketBra (fermiVec 1 y) (fermiVec 1 y)) - fredholmDet ((1 + compress fun x => u x - 1) + T))
  refine ⟨fun z => ?_, responds_fredholmDet hK det⟩
  --> z : ℂ  ⊢ DifferentiableAt ℂ … z
  have h := (responds_fredholmDet hK (det.add ((frame.isTraceClass_mixture hK).smul z))).2
  --> h : HasDerivAt (fun z_1 => fredholmDet (((1 + mixture volume (fermiVec 1) fun x => u x - 1) + T + z • mixture volume (fermiVec 1) fun t => u t * K t) + z_1 • compress fun t => u t * K t)) (∫ (y : Space), (fun y => u y * K y * minor ((1 + mixture volume (fermiVec 1) fun x => u x - 1) + T + z • mixture volume (fermiVec 1) fun t => u t * K t) (fermiVec 1 y) (fermiVec 1 y)) y) 0
  convert (HasDerivAt.comp_sub_const z z ((sub_self z).symm ▸ h)).differentiableAt using 3
  --> ⊢ ((1 + compress fun x => u x - 1) + T + x✝ • compress fun t => u t * K t) = ((1 + mixture volume (fermiVec 1) fun x => u x - 1) + T + z • mixture volume (fermiVec 1) fun t => u t * K t) + (x✝ - z) • compress fun t => u t * K t
  module

/-- The weight of the sea in a field of mean zero. -/
theorem detLe_inField (hu₂ : Integrable (‖u ·‖ ^ 2 - 1)) (hi : Integrable K)
    (hi₂ : Integrable (‖K ·‖ ^ 2)) (zero : ∫ t, K t = 0) (hr : r ∈ Set.Ioc 0 1) (z : ℂ) :
    DetLe (1 + compress (inField u K z · - 1)) ((1 - r) * (ν * ∫ t, ‖u t‖ - 1) +
      r / 2 * (ν * ∫ t, ‖u t‖ ^ 2 - 1) + ν * ‖z‖ ^ 2 / (2 * r) * ∫ t, ‖K t‖ ^ 2) := by
  obtain ⟨G, hG, le, total⟩ :=
    ((((IntegralLe.of_eq (integrable_norm_sub_one hu) rfl).const_mul (sub_nonneg.2 hr.2)).add
      ((IntegralLe.of_eq hu₂ rfl).const_mul (half_pos hr.1).le)).add
      (.of_eq (hi₂.const_mul (‖z‖ ^ 2 / (2 * r))) (integral_const_mul ..))).add
      (.of_eq (hi.const_mul z).re (integral_re (hi.const_mul z)))
  --> G : Space → ℝ;  hG : Integrable G volume
  --> le : ∀ (t : Space), (fun t => (1 - r) * (‖u t‖ - 1) + r / 2 * (‖u t‖ ^ 2 - 1) + ‖z‖ ^ 2 / (2 * r) * ‖K t‖ ^ 2 + RCLike.re (z * K t)) t ≤ G t
  --> total : ∫ (t : Space), G t ≤ ((((1 - r) * ∫ (t : Space), ‖u t‖ - 1) + r / 2 * ∫ (t : Space), ‖u t‖ ^ 2 - 1) + ‖z‖ ^ 2 / (2 * r) * ∫ (a : Space), ‖K a‖ ^ 2) + RCLike.re (∫ (x : Space), z * K x)
  rw [integral_const_mul, zero, mul_zero, map_zero] at total
  --> total : ∫ (t : Space), G t ≤ … + 0
  refine (detLe_compress (integrable_inField hu hK z) hG fun t => ?_).mono
    (by linear_combination mul_le_mul_of_nonneg_left total ν_pos.le)
  -- Split the cross term of the kick and the field into two squares, with the weight `r`.
  --> t : Space  ⊢ ‖inField u K z t‖ ≤ 1 + G t
  grw [← le, inField, norm_mul]
  --> ⊢ ‖u t‖ * ‖1 + z * K t‖ ≤ 1 + (fun t => (1 - r) * (‖u t‖ - 1) + r / 2 * (‖u t‖ ^ 2 - 1) + ‖z‖ ^ 2 / (2 * r) * ‖K t‖ ^ 2 + RCLike.re (z * K t)) t
  simp only [div_mul_eq_mul_div, ← mul_pow, ← norm_mul z, RCLike.re_to_complex]
  --> ⊢ ‖u t‖ * ‖1 + z * K t‖ ≤ 1 + ((1 - r) * (‖u t‖ - 1) + r * (‖u t‖ ^ 2 - 1) / 2 + ‖z * K t‖ ^ 2 / (2 * r) + (z * K t).re)
  generalize z * K t = ψ
  --> ψ : ℂ
  --> ⊢ ‖u t‖ * ‖1 + ψ‖ ≤ 1 + ((1 - r) * (‖u t‖ - 1) + r * (‖u t‖ ^ 2 - 1) / 2 + ‖ψ‖ ^ 2 / (2 * r) + ψ.re)
  have square : ‖1 + ψ‖ ^ 2 = 1 + 2 * ψ.re + ‖ψ‖ ^ 2 := by
    simp [Complex.sq_norm, Complex.normSq_apply]; /-> ⊢ (1 + ψ.re) * (1 + ψ.re) + ψ.im * ψ.im = 1 + 2 * ψ.re + (ψ.re * ψ.re + ψ.im * ψ.im) -/ ring
  have := hr.1
  --> this : 0 < r
  field_simp
  --> ⊢ ‖u t‖ * ‖1 + ψ‖ * r * 2 ≤ r * 2 + (r * ((1 - r) * (‖u t‖ - 1) * 2 + r * (‖u t‖ ^ 2 - 1)) + ‖ψ‖ ^ 2 + r * 2 * ψ.re)
  nlinarith [sq_nonneg (r * (‖u t‖ - 1) - (‖1 + ψ‖ - 1)),
    mul_nonneg (sub_nonneg.2 hr.2) (by simpa using (1 + ψ).re_le_norm : 0 ≤ ‖1 + ψ‖ - (1 + ψ.re))]

end

/-- **The density near a complex dipole**, tested with a bounded function of mean zero. -/
theorem StripChecks.norm_integral_point_le (H : StripChecks) {A : ComplexEnds} {c d : ℕ} {a : ℝ}
    (hx : AtHeight c A.1) (hy : AtHeight c A.2) (hd : Reaches (A.1 - A.2) d) (hi : Integrable K)
    (hK : NormLe volume K a) (ha : 0 < a) (zero : ∫ t, K t = 0) :
    ‖∫ y, K y * joint A (ofDipole (y, y))‖ ≤ a * length_point_norm c d := by
  unfold length_point_norm
  --> ⊢ … ≤ a * have plain := strip_load 0 0 c c d + strip_load 0 1 c c d; have square := strip_load 1 0 c c d + strip_load 1 1 c c d; have r := 1 / max 1 (square - 2 * plain); strip_free c ^ 2 * rexp ((1 - r) * plain + r / 2 * square + 3 / 2) / √(r / 2 * strip_density)
  extract_lets plain square r
  --> plain square r : ℝ  ⊢ … ≤ a * (… / √(r / 2 * strip_density))
  have hr : r ∈ Set.Ioc 0 1 := ⟨by positivity, div_le_one_of_le₀ (le_max_left ..) (by positivity)⟩
  clear_value r
  obtain ⟨_, _, _⟩ := And.intro ν_pos (hr.imp_right sub_nonneg.2)
  --> left✝¹ : 0 < ν;  left✝ : 0 < r;  right✝ : 0 ≤ 1 - r
  have hu (s) := (continues_complexPhase s).kick.integrable A
  --> hu : ∀ (s : ℕ), Integrable (fun t => complexKick (complexPhase s) A t - 1) volume
  have mul (s) {g : Space → ℂ} (hg : Integrable g) :
      Integrable fun t => complexKick (complexPhase s) A t * g t := by
    simpa [sub_mul] using (hg.mul_of_top_right ((continues_complexPhase s).kick.memLp A)).fun_add hg
  have det (s) := responds_sourceDet (hu s) (mul s hi) traceLe_zero.1
  --> det : ∀ (s : ℕ), (Differentiable ℂ fun z => sourceDet (inField (complexKick (complexPhase s) A) K z) 0) ∧ Responds (fun z => sourceDet (inField (complexKick (complexPhase s) A) K z) 0) fun y => complexKick (complexPhase s) A y * K y * (sourceDet (complexKick (complexPhase s) A) (0 + sourceOp (ofDipole (y, y))) - sourceDet (complexKick (complexPhase s) A) 0)
  have hole := responds_sourceDet (T := sourceOp A) (hu 0) (mul 0 hi) (isTraceClass_ketBra ..)
  --> hole : (Differentiable ℂ fun z => sourceDet (inField (complexKick (complexPhase 0) A) K z) (sourceOp A)) ∧ Responds (fun z => sourceDet (inField (complexKick (complexPhase 0) A) K z) (sourceOp A)) fun y => complexKick (complexPhase 0) A y * K y * (sourceDet (complexKick (complexPhase 0) A) (sourceOp A + sourceOp (ofDipole (y, y))) - sourceDet (complexKick (complexPhase 0) A) (sourceOp A))
  have moment := hole.2.combine (det 0).2 1 (-1) (fun _ => rfl) fun _ => rfl
  -- On this circle the field adds a quarter to the weight of each sea.
  have weight (s) (hs : s < 2) (z : ℂ) (hz : ‖z‖ = √(r / 2 * ν) / (ν * a)) :=
    (detLe_inField (hu s) (mul s hi) (by
        --> s : ℕ;  hs : s < 2;  z : ℂ;  hz : ‖z‖ = √(r / 2 * ν) / (ν * a)
        --> ⊢ Integrable (fun x => ‖complexKick (complexPhase s) A x‖ ^ 2 - 1) volume
        simp only [← norm_pow]
        --> ⊢ Integrable (fun x => ‖complexKick (complexPhase s) A x ^ 2‖ - 1) volume
        exact integrable_norm_sub_one (u := (complexKick (complexPhase s) A · ^ 2))
          (by simpa [mul_sub, sq] using (mul s (hu s)).fun_add (hu s))) hi
      hK.integrable_sq zero hr z).mono
      (show _ ≤ (1 - r) * strip_load 0 s c c d + r / 2 * strip_load 1 s c c d + 1 / 4 by
        grw [← H.integral_norm_kick_le hx hs hy hd two_pos, hK.integral_le, hz, div_pow,
          ← H.integral_norm_kick_le hx hs hy hd one_lt_two, sq_sqrt (by positivity)]
        --> ⊢ … + ν * (r / 2 * ν / (ν * a) ^ 2) / (2 * r) * a ^ 2 ≤ (1 - r) * (ν * ∫ (t : Space), ‖complexKick (complexPhase s) (A.1, A.2) t‖ ^ (0 + 1) - 1) + r / 2 * (ν * ∫ (t : Space), ‖complexKick (complexPhase s) (A.1, A.2) t‖ ^ (1 + 1) - 1) + 1 / 4
        exact le_of_eq (by simp; /-> ⊢ ν * (r / 2 * ν / (ν * a) ^ 2) / (2 * r) * a ^ 2 = 4⁻¹ -/ field))
  --> weight : ∀ s < 2, ∀ (z : ℂ), ‖z‖ = √(r / 2 * ν) / (ν * a) → DetLe (1 + compress fun x => inField (complexKick (complexPhase s) A) K z x - 1) ((1 - r) * strip_load 0 s c c d + r / 2 * strip_load 1 s c c d + 1 / 4)
  have size (s hs z hz) := norm_complexMoment_le (integrable_inField (hu s) (mul s hi) z)
    (weight s hs z hz) (A := A) ⟨hx.2, hy.2⟩
  --> size : ∀ s < 2, ∀ (z : ℂ), ‖z‖ = √(r / 2 * ν) / (ν * a) → ‖seaDet 1 (inField (complexKick (complexPhase s) A) K z)‖ ≤ rexp ((1 - r) * strip_load 0 s c c d + r / 2 * strip_load 1 s c c d + 1 / 4) ∧ ‖complexMoment (inField (complexKick (complexPhase s) A) K z) A‖ ≤ holeSize (strip_height c) * rexp ((1 - r) * strip_load 0 s c c d + r / 2 * strip_load 1 s c c d + 1 / 4 + 1)
  simp only [complexMoment, ← sourceDet_zero] at size
  --> size : ∀ s < 2, ∀ (z : ℂ), ‖z‖ = √(r / 2 * ν) / (ν * a) → ‖sourceDet … 0‖ ≤ … ∧ ‖sourceDet … (sourceOp A) - sourceDet (inField (complexKick (complexPhase s) A) K z) 0‖ ≤ …
  have cauchy := Complex.norm_deriv_le_of_forall_mem_sphere_norm_le (c := 0) (by positivity)
    ((hole.1.fun_sub (det 0).1).fun_mul (det 1).1).diffContOnCl fun z hz =>
      norm_mul_le_of_le (size 0 two_pos z (mem_sphere_zero_iff_norm.1 hz)).2
        (size 1 one_lt_two z (mem_sphere_zero_iff_norm.1 hz)).1
  simp only [one_mul, neg_mul, ← sub_eq_add_neg] at moment
  rw [(moment.2.fun_mul (det 1).2.2).deriv, ← integral_mul_const, ← integral_const_mul,
    ← integral_add (moment.1.mul_const _) ((det 1).2.1.const_mul _)] at cauchy
  -- Its derivative is the density matrix.
  convert norm_mul_le_of_le (Complex.norm_of_nonneg (sq_nonneg ν⁻¹)).le cauchy using 1
  · rw [← integral_const_mul]
    refine congrArg _ (congrArg _ (funext fun y => ?_))
    --> y : Space  ⊢ (long)
    have point (s t) : jointKick s t A (ofDipole (y, y)) = complexKick (complexPhase s) A := by
      ext; /-> ⊢ jointKick s t A (ofDipole (y, y)) x✝ = complexKick (complexPhase s) A x✝ -/ simp [jointKick, complexKick, ofDipole]
    have phase (f) : pairPhase f A (ofDipole (y, y)) = complexKick f A y := rfl
    have off (u) : inField u K 0 = u := by ext; /-> ⊢ inField u K 0 x✝ = u x✝ -/ simp [inField]
    simp only [joint, point, phase, off, doubleMoment, complexMoment, sourceDet_zero, zero_add]
    ring
  --> ⊢ … = ν⁻¹ ^ 2 * (holeSize (strip_height c) * rexp ((1 - r) * strip_load 0 0 c c d + r / 2 * strip_load 1 0 c c d + 1 / 4 + 1) * rexp ((1 - r) * strip_load 0 1 c c d + r / 2 * strip_load 1 1 c c d + 1 / 4) / (√(r / 2 * ν) / (ν * a)))
  · have := EndsInStrip.holeSize_pos (A := A) ⟨hx.2, hy.2⟩
    --> this : 0 < holeSize (strip_height c)
    rw [show strip_free c = √(holeSize (strip_height c) / strip_density) from rfl, strip_density_eq,
      sq_sqrt (by positivity), mul_assoc (holeSize _), ← exp_add]
    --> ⊢ a * (holeSize (strip_height c) / ν * … / √(r / 2 * ν)) = ν⁻¹ ^ 2 * (holeSize (strip_height c) * rexp (… + 1 + …) / (√(r / 2 * ν) / (ν * a)))
    simp only [plain, square]
    --> ⊢ a * (holeSize (strip_height c) / ν * rexp ((1 - r) * (strip_load 0 0 c c d + strip_load 0 1 c c d) + r / 2 * (strip_load 1 0 c c d + strip_load 1 1 c c d) + 3 / 2) / √(r / 2 * ν)) = …
    field_simp; /-> ⊢ rexp ((… * 2 + r * … + 3) / 2) = rexp ((((1 - r) * strip_load 0 0 c c d * 2 + r * strip_load 1 0 c c d) * 4 + 2 + 2 * 4 + (4 * ((1 - r) * strip_load 0 1 c c d * 2 + r * strip_load 1 1 c c d) + 2)) / (2 * 4)) -/ ring_nf

end Jellium.Sharp

end

end Jellium.Upper.Sharp.Lengths.Response

section Jellium.Upper.Sharp.Quadrature.Means

/-!
# Means over compact sets

Continuous and entire functions stay so under such means. We average over a turn, over the two edges
of a complex strip about it, and over directions. A mean is at most a sum of bounds on its cells.

A *turn* is an angle from `-π` to `π`, with the uniform distribution `𝕋`, and the *edges* are the
lines `Im z = ± η`. The polar angle of a direction is its *tilt*, whose cosine is its *height*.
Evenly spaced *parallels* cut each hemisphere `σ` into `K` *zones*.

## Main statements

* `differentiable_mean`: a mean of entire functions is entire.
* `mean_dir`: the mean over directions, in spherical coordinates.
* `mean_turn_le`, `mean_edge_le` and `mean_height_le`: upper Riemann sums over the zones.
-/

open MeasureTheory Finset Real Jellium.Math
open Complex (I)
open scoped Shortcuts

noncomputable section

namespace Jellium.Sharp.Grid

section Compact

variable {X : Type} [MetricSpace X] [MeasurableSpace X] [OpensMeasurableSpace X]
  [SecondCountableTopology X] {μ : Measure X} [IsCompactMeasure μ]

/-- A mean of entire functions is entire. -/
theorem differentiable_mean {f : ℂ → X → ℂ} (hd : ∀ x, Differentiable ℂ (f · x))
    (hf : Continuous fun p : ℂ × X => f p.1 p.2 := by fun_prop) :
    Differentiable ℂ fun z => ∫ x, f z x ∂μ := fun z =>
  have c (w) : Continuous (f w) := hf.comp (.prodMk_right w)
  (differentiableAt_integral_of_strip (g := fun x z => f z x) (fun x z _ => hd x z)
    (fun t => (c t).measurable) (continuous_mean (μ := μ) (f := (‖f · ·‖)) hf.norm)
    (fun w _ => ⟨_, hasMean (c w).norm, .of_forall fun _ => le_rfl, le_rfl⟩) z (lt_add_one _)).1

end Compact

/-- A mean of moduli is at most their bound. -/
theorem mean_le_const {X : Type} [MeasurableSpace X] {μ : Measure X} [IsProbabilityMeasure μ]
    {f : X → ℝ} {M : ℝ} (h : ∀ᵐ x ∂μ, f x ≤ M) (h₀ : ∀ x, 0 ≤ f x := by intro; positivity) :
    ∫ x, f x ∂μ ≤ M := by
  simpa using integral_mono_of_nonneg (.of_forall h₀) (integrable_const M) h

/-- The uniform distribution of an angle. -/
irreducible_def turnMeasure : Measure ℝ :=
  (2 * π)⁻¹.toNNReal • volume.restrict (Set.Ioc (-π) π)

@[inherit_doc] scoped notation "𝕋" => turnMeasure

/-- The uniform distribution of a complex angle with the imaginary part `± η`. -/
irreducible_def edgeMeasure (η : ℝ) : Measure ℂ :=
  (2⁻¹ : NNReal) • (Measure.map (fun φ : ℝ => φ + η * I) 𝕋 + .map (fun φ : ℝ => φ + ↑(-η) * I) 𝕋)

variable {E : Type} [NormedAddCommGroup E] [NormedSpace ℝ E] {η a b : ℝ} {K : ℕ} {P : ℕ → ℝ}
  {g : ℝ → ℝ}

theorem mean_turn (f : ℝ → E) : ∫ φ, f φ ∂𝕋 = (2 * π)⁻¹ • ∫ φ in -π..π, f φ := by
  rw [turnMeasure, integral_smul_nnreal_measure, NNReal.smul_def, coe_toNNReal _ (by positivity),
    intervalIntegral.integral_of_le (by linarith [pi_pos])]

instance : IsProbabilityMeasure 𝕋 := isProbabilityMeasure_iff_real.2 <| by
  --> ⊢ 𝕋.real Set.univ = 1
  simpa [← two_mul, -mul_inv_rev, pi_ne_zero] using mean_turn fun _ => (1 : ℝ)

instance : IsProbabilityMeasure (edgeMeasure η) :=
  ⟨by
    --> ⊢ (edgeMeasure η) Set.univ = 1
    rw [edgeMeasure, Measure.smul_apply, Measure.add_apply, Measure.map_apply (by fun_prop) .univ,
      Measure.map_apply (by fun_prop) .univ]
    --> ⊢ 2⁻¹ • (𝕋 ((fun φ => ↑φ + ↑η * I) ⁻¹' Set.univ) + 𝕋 ((fun φ => ↑φ + ↑(-η) * I) ⁻¹' Set.univ)) = 1
    simp [ENNReal.inv_two_add_inv_two]⟩

theorem ae_turn : ∀ᵐ φ ∂𝕋, |φ| ≤ π := by
  rw [turnMeasure]
  --> ⊢ ∀ᵐ (φ : ℝ) ∂(2 * π)⁻¹.toNNReal • volume.restrict (Set.Ioc (-π) π), |φ| ≤ π
  exact Measure.ae_smul_measure
    ((ae_restrict_mem measurableSet_Ioc).mono fun _ h => abs_le.2 ⟨h.1.le, h.2⟩) _

theorem ae_edge : ∀ᵐ z ∂edgeMeasure η, |z.re| ≤ π ∧ |z.im| = |η| := by
  rw [edgeMeasure]
  --> ⊢ ∀ᵐ (z : ℂ) ∂2⁻¹ • (Measure.map (fun φ => ↑φ + ↑η * I) 𝕋 + Measure.map (fun φ => ↑φ + ↑(-η) * I) 𝕋), |z.re| ≤ π ∧ |z.im| = |η|
  refine Measure.ae_smul_measure (ae_add_measure_iff.2 ⟨?_, ?_⟩) _ <;>
    exact (ae_map_iff (by fun_prop) (by measurability)).2 (by simpa using ae_turn)

instance : IsCompactMeasure 𝕋 := ⟨_, isCompact_Icc, ae_turn.mono fun _ => abs_le.1⟩
instance : IsCompactMeasure heightMeasure := ⟨_, isCompact_Icc, ae_height⟩

instance : IsCompactMeasure (edgeMeasure η) :=
  ⟨_, isCompact_Icc.reProdIm isCompact_Icc, ae_edge.mono fun _ h => ⟨abs_le.1 h.1, abs_le.1 h.2.le⟩⟩

theorem mean_edge {f : ℂ → ℝ} (hf : Continuous f := by fun_prop) :
    ∫ z, f z ∂edgeMeasure η = (∫ φ, f (φ + η * I) ∂𝕋 + ∫ φ, f (φ + ↑(-η) * I) ∂𝕋) / 2 := by
  have i (y : ℝ) : Integrable f (.map (fun φ : ℝ => φ + y * I) 𝕋) :=
    (integrable_map_measure (by fun_prop) (by fun_prop)).2 hasMean
  rw [edgeMeasure, integral_smul_nnreal_measure, integral_add_measure (i _) (i _),
    integral_map (by fun_prop) (by fun_prop), integral_map (by fun_prop) (by fun_prop)]
  --> ⊢ 2⁻¹ • (∫ (x : ℝ), f (↑x + ↑η * I) ∂𝕋 + ∫ (x : ℝ), f (↑x + ↑(-η) * I) ∂𝕋) = …
  exact inv_mul_eq_div (2 : ℝ) _

/-- The two edges are mirror images. -/
theorem mean_edge_conj {f : ℂ → ℝ} (hf : Continuous f := by fun_prop) :
    ∫ z, f z ∂edgeMeasure η = ∫ φ, (f (φ + η * I) + f (star (φ + η * I))) / 2 ∂𝕋 := by
  rw [mean_edge, integral_div, integral_add hasMean hasMean]; /-> ⊢ (∫ (φ : ℝ), f (↑φ + ↑η * I) ∂𝕋 + ∫ (φ : ℝ), f (↑φ + ↑(-η) * I) ∂𝕋) / 2 = (∫ (a : ℝ), f (↑a + ↑η * I) ∂𝕋 + ∫ (a : ℝ), f (star (↑a + ↑η * I)) ∂𝕋) / 2 -/ simp

theorem mean_turn_add {f : ℝ → E} (hf : f.Periodic (2 * π)) (a : ℝ) :
    ∫ φ, f (φ + a) ∂𝕋 = ∫ φ, f φ ∂𝕋 := by
  rw [mean_turn, mean_turn, intervalIntegral.integral_comp_add_right]
  --> ⊢ (2 * π)⁻¹ • ∫ (x : ℝ) in -π + a..π + a, f x = (2 * π)⁻¹ • ∫ (φ : ℝ) in -π..π, f φ
  convert congrArg ((2 * π)⁻¹ • ·) (hf.intervalIntegral_add_eq (-π + a) (-π)) using 3 <;> ring

/-- Half a turn is enough, if we fold the function. -/
theorem mean_turn_half {f : ℝ → E} (hf : Continuous f) :
    ∫ φ, f φ ∂𝕋 = (2 * π)⁻¹ • ∫ φ in 0..π, (f (-φ) + f φ) := by
  rw [mean_turn, intervalIntegral.integral_add (Continuous.intervalIntegrable (by fun_prop) _ _)
        (hf.intervalIntegrable _ _),
      intervalIntegral.integral_comp_neg, neg_zero,
      intervalIntegral.integral_add_adjacent_intervals] <;>
    exact hf.intervalIntegrable _ _

theorem mean_height (f : ℝ → E) : ∫ c, f c ∂heightMeasure = (2⁻¹ : ℝ) • ∫ c in -1..1, f c := by
  simp [heightMeasure, integral_Icc_eq_integral_Ioc, intervalIntegral.integral_of_le]

/-- The tilt of a direction has the density `sin θ / 2`. -/
theorem mean_tilt {f : ℝ → E} (hf : Continuous f) :
    ∫ c, f (arccos c) ∂heightMeasure = (2⁻¹ : ℝ) • ∫ θ in 0..π, sin θ • f θ := by
  have subst := intervalIntegral.integral_deriv_smul_comp (a := π) (b := 0)
    (g := fun c => f (arccos c)) (fun x _ => hasDerivAt_cos x) (by fun_prop) (by fun_prop)
  --> subst : ∫ (x : ℝ) in π..0, -sin x • ((fun c => f (arccos c)) ∘ cos) x = ∫ (x : ℝ) in cos π..cos 0, f (arccos x)
  rw [cos_pi, cos_zero, intervalIntegral.integral_symm, ← intervalIntegral.integral_neg] at subst
  --> subst : ∫ (x : ℝ) in 0..π, -(-sin x • ((fun c => f (arccos c)) ∘ cos) x) = ∫ (x : ℝ) in -1..1, f (arccos x)
  rw [mean_height, ← subst]
  --> ⊢ 2⁻¹ • ∫ (x : ℝ) in 0..π, -(-sin x • ((fun c => f (arccos c)) ∘ cos) x) = 2⁻¹ • ∫ (θ : ℝ) in 0..π, sin θ • f θ
  refine congrArg _ (intervalIntegral.integral_congr fun θ h => ?_)
  --> θ : ℝ;  h : θ ∈ Set.uIcc 0 π  ⊢ -(-sin θ • ((fun c => f (arccos c)) ∘ cos) θ) = sin θ • f θ
  rw [Set.uIcc_of_le pi_pos.le] at h
  --> h : θ ∈ Set.Icc 0 π
  simp [arccos_cos h.1 h.2]

/-! ### Upper Riemann sums -/

/-- An upper Riemann sum. -/
theorem integral_le_cells {x : ℕ → ℝ} (hx : ∀ k < K, x k ≤ x (k + 1))
    (hg : ∀ k < K, IntervalIntegrable g volume (x k) (x (k + 1)))
    (h : ∀ k < K, ∀ t ∈ Set.Icc (x k) (x (k + 1)), g t ≤ P k) :
    ∫ t in x 0..x K, g t ≤ ∑ k ∈ range K, (x (k + 1) - x k) * P k := by
  rw [← intervalIntegral.sum_integral_adjacent_intervals hg]
  --> ⊢ ∑ k ∈ range K, ∫ (x : ℝ) in x k..x (k + 1), g x ≤ ∑ k ∈ range K, (x (k + 1) - x k) * P k
  refine sum_le_sum fun k hk => ?_
  --> k : ℕ;  hk : k ∈ range K  ⊢ ∫ (x : ℝ) in x k..x (k + 1), g x ≤ (x (k + 1) - x k) * P k
  rw [mem_range] at hk
  --> hk : k < K
  simpa using
    intervalIntegral.integral_mono_on (hx k hk) (hg k hk) intervalIntegrable_const (h k hk)

/-- Cell `k` of the midpoint rule with the step `c`. -/
def cell (c : ℝ) (k : ℕ) : Set ℝ := .Icc (c * k) (c * (k + 1 : ℕ))

theorem midNode_mem_cell (ha : 0 < a) (k : ℕ) : midNode a k ∈ cell a k :=
  ⟨mul_le_midNode ha k, by push_cast [midNode]; /-> ⊢ a * (1 / 2 + ↑k) ≤ a * (↑k + 1) -/ linarith⟩

/-- An upper Riemann sum with equal steps. -/
theorem integral_le_steps (ha : 0 < a) (hg : ∀ k < K, IntegrableOn g (cell a k))
    (h : ∀ k < K, ∀ t ∈ cell a k, g t ≤ P k) :
    IntervalIntegrable g volume 0 (a * K) ∧ ∫ t in 0..a * K, g t ≤ ∑ k ∈ range K, a * P k := by
  have le (k : ℕ) (_ : k < K) : a * k ≤ a * (k + 1 : ℕ) := by simp [ha]
  have i (k hk) := (intervalIntegrable_iff_integrableOn_Icc_of_le (le k hk)).2 (hg k hk)
  --> i : ∀ k < K, IntervalIntegrable g volume (a * ↑k) (a * ↑(k + 1))
  simpa [mul_add] using And.intro (IntervalIntegrable.trans_iterate i) (integral_le_cells le i h)

/-- An upper Riemann sum with the same cells on either side `σ` of zero. -/
theorem integral_le_mirrored {x : ℕ → ℝ} {P : ℕ → ℕ → ℝ} (h₀ : x 0 = 0) (ha : x K = a)
    (hx : ∀ k < K, x k ≤ x (k + 1)) (hg : Continuous g)
    (h : ∀ σ, ∀ k < K, ∀ t ∈ Set.Icc (x k) (x (k + 1)), g ((-1) ^ σ * t) ≤ P σ k) :
    ∫ t in -a..a, g t ≤ ∑ σ ∈ range 2, ∑ k ∈ range K, (x (k + 1) - x k) * P σ k := by
  have int := hg.intervalIntegrable (μ := volume)
  --> int : ∀ (a b : ℝ), IntervalIntegrable g volume a b
  have right := integral_le_cells hx (fun _ _ => int ..) (by simpa using h 0)
  --> right : ∫ (t : ℝ) in x 0..x K, g t ≤ ∑ k ∈ range K, (x (k + 1) - x k) * P 0 k
  have left := integral_le_cells hx (fun _ _ => (hg.comp' continuous_neg).intervalIntegrable ..)
    (by simpa using h 1)
  --> left : ∫ (t : ℝ) in x 0..x K, g (-t) ≤ ∑ k ∈ range K, (x (k + 1) - x k) * P 1 k
  have := intervalIntegral.integral_add_adjacent_intervals (int (-a) 0) (int 0 a)
  --> this : (∫ (x : ℝ) in -a..0, g x) + ∫ (x : ℝ) in 0..a, g x = ∫ (x : ℝ) in -a..a, g x
  simp only [intervalIntegral.integral_comp_neg, h₀, ha, neg_zero, sum_range_succ] at *
  --> h₀ ha : True;  right : ∫ (t : ℝ) in 0..a, g t ≤ ∑ k ∈ range K, (x (k + 1) - x k) * P 0 k
  --> left : ∫ (x : ℝ) in -a..0, g x ≤ ∑ k ∈ range K, (x (k + 1) - x k) * P 1 k
  --> ⊢ ∫ (t : ℝ) in -a..a, g t ≤ ∑ σ ∈ range 0, … + ∑ k ∈ range K, (x (k + 1) - x k) * P 0 k + ∑ k ∈ range K, (x (k + 1) - x k) * P 1 k
  rw [sum_range_zero]; /-> ⊢ ∫ (t : ℝ) in -a..a, g t ≤ 0 + … + … -/ linarith

/-- The angle of parallel `k`, if `K` cells lead from the equator to a pole. -/
abbrev parallel (K k : ℕ) : ℝ := π / 2 / K * k

theorem parallel_mem {k : ℕ} (hk : k ≤ K) : 0 ≤ parallel K k ∧ parallel K k ≤ π / 2 :=
  ⟨by positivity, (div_mul_comm ..).trans_le <|
    mul_le_of_le_one_left (by positivity) (div_le_one_of_le₀ (mod_cast hk) K.cast_nonneg)⟩

/-- The tilt `θ` lies between the parallels `k` and `k + 1`, if hemisphere `σ` has `K` zones. -/
structure InZone (K σ k : ℕ) (θ : ℝ) : Prop where
  lt : k < K
  height : (-1) ^ σ * cos θ ∈ Set.Icc (sin (parallel K k)) (sin (parallel K (k + 1)))
  radius : sin θ ∈ Set.Icc (cos (parallel K (k + 1))) (cos (parallel K k))

theorem inZone {k : ℕ} (σ : ℕ) (hk : k < K) (m : a ∈ cell (π / 2 / K) k) :
    InZone K σ k (π / 2 - (-1) ^ σ * a) := by
  obtain ⟨⟨_, _⟩, ⟨_, _⟩, _, _⟩ := And.intro (parallel_mem hk.le) (And.intro (parallel_mem hk) m)
  --> left✝² : 0 ≤ parallel K k;  right✝² : parallel K k ≤ π / 2;  left✝¹ : 0 ≤ parallel K k.succ
  --> right✝¹ : parallel K k.succ ≤ π / 2;  left✝ : π / 2 / ↑K * ↑k ≤ a;  right✝ : a ≤ π / 2 / ↑K * ↑(k + 1)
  have e : (-1) ^ σ * sin ((-1) ^ σ * a) = sin a ∧ cos ((-1) ^ σ * a) = cos a := by
    cases neg_one_pow_eq_or ℝ σ <;> simp [*]
  refine ⟨hk, ?_, ?_⟩ <;> simp only [cos_pi_div_two_sub, sin_pi_div_two_sub, e]
  --> ⊢ sin a ∈ Set.Icc (sin (parallel K k)) (sin (parallel K (k + 1)))
  · constructor <;> apply sin_le_sin_of_le_of_le_pi_div_two <;> linarith
  --> ⊢ cos a ∈ Set.Icc (cos (parallel K (k + 1))) (cos (parallel K k))
  · constructor <;> apply cos_le_cos_of_nonneg_of_le_pi <;> linarith

theorem InZone.sin_nonneg {σ k : ℕ} (h : InZone K σ k a) : 0 ≤ sin a :=
  (cos_nonneg_of_mem_Icc ⟨by linarith [parallel_mem h.lt], (parallel_mem h.lt).2⟩).trans h.radius.1

theorem sin_parallel_le {k : ℕ} (hk : k < K) : sin (parallel K k) ≤ sin (parallel K (k + 1)) :=
  (inZone 0 hk (midNode_mem_cell (by have := hk.pos; positivity) k)).height.elim le_trans

/-- The mean over a turn is at most that of some bounds `P` on its zones, which must hold for both
signs of the angle. -/
theorem mean_turn_le {P : ℕ → ℕ → ℝ} (hK : 0 < K)
    (h : ∀ σ k θ, InZone K σ k θ → g (-θ) ≤ P σ k ∧ g θ ≤ P σ k)
    (hg : Continuous g := by fun_prop) :
    ∫ φ, g φ ∂𝕋 ≤ ∑ σ ∈ range 2, ∑ k ∈ range K, 1 / 2 / (K : ℝ) * P σ k := by
  have key := integral_le_mirrored (x := parallel K)
    (g := fun t => g (-(π / 2 - t)) + g (π / 2 - t)) (by simp) (div_mul_cancel₀ _ (by positivity))
    (fun _ _ => by unfold parallel; gcongr; /-> x✝ : x✝¹ < K  ⊢ x✝¹ ≤ x✝¹ + 1 -/ omega)
    (by fun_prop) fun σ k hk t m => (h σ k _ (inZone σ hk m)).elim add_le_add
  --> key : ∫ (t : ℝ) in -(π / 2)..π / 2, g (-(π / 2 - t)) + g (π / 2 - t) ≤ ∑ σ ∈ range 2, ∑ k ∈ range K, (parallel K (k + 1) - parallel K k) * (P σ k + P σ k)
  rw [intervalIntegral.integral_comp_sub_left fun t => g (-t) + g t, sub_self, sub_neg_eq_add,
    add_halves] at key
  --> key : ∫ (x : ℝ) in 0..π, g (-x) + g x ≤ …
  grw [mean_turn_half hg, smul_eq_mul, key]
  --> ⊢ (2 * π)⁻¹ * ∑ σ ∈ range 2, ∑ k ∈ range K, (parallel K (k + 1) - parallel K k) * (P σ k + P σ k) ≤ …
  simp only [mul_sum, parallel, Nat.cast_succ]
  --> ⊢ ∑ x ∈ range 2, ∑ i ∈ range K, (2 * π)⁻¹ * ((π / 2 / ↑K * (↑i + 1) - π / 2 / ↑K * ↑i) * (P x i + P x i)) ≤ …
  exact sum_le_sum fun _ _ => sum_le_sum fun _ _ => le_of_eq (by field)

/-- The mean over both edges of a strip, from bounds on the zones of the real part. -/
theorem mean_edge_le {P : ℕ → ℕ → ℝ} {f : ℂ → ℝ} (hK : 0 < K) (hη : 0 < η)
    (h : ∀ σ k θ, InZone K σ k θ → ∀ z : ℂ, cos z.re = cos θ → |z.im| = η → f z ≤ P σ k)
    (hf : Continuous f := by fun_prop) :
    ∫ z, f z ∂edgeMeasure η ≤ ∑ σ ∈ range 2, ∑ k ∈ range K, 1 / 2 / (K : ℝ) * P σ k := by
  rw [mean_edge_conj]
  --> ⊢ ∫ (φ : ℝ), (f (↑φ + ↑η * I) + f (star (↑φ + ↑η * I))) / 2 ∂𝕋 ≤ …
  refine mean_turn_le hK fun σ k θ zone => ⟨?_, ?_⟩ <;>
    rw [div_le_iff₀ two_pos, mul_two] <;> apply add_le_add <;> apply h σ k θ zone <;> simp [hη.le]

/-- The mean over the heights of a sphere, from bounds on its zones, which count with their
areas. -/
theorem mean_height_le {P : ℕ → ℕ → ℝ} (hK : 0 < K)
    (h : ∀ σ k θ, InZone K σ k θ → g θ ≤ P σ k) (hg : Continuous g := by fun_prop) :
    ∫ c, g (arccos c) ∂heightMeasure ≤ ∑ σ ∈ range 2, ∑ k ∈ range K,
      (sin (parallel K (k + 1)) - sin (parallel K k)) / 2 * P σ k := by
  have key := integral_le_mirrored (K := K) (a := 1) (x := fun k => sin (parallel K k))
    (by simp [parallel]) (by simp [hK.ne']) (fun _ => sin_parallel_le) (hg.comp' continuous_arccos)
    fun σ k hk c m => h σ k _ <| by
      --> σ k : ℕ;  hk : k < K;  c : ℝ;  m : c ∈ Set.Icc (sin (parallel K k)) (sin (parallel K (k + 1)))
      --> ⊢ InZone K σ k (arccos ((-1) ^ σ * c))
      have inv {k} (hk : k ≤ K) := arcsin_sin (by linarith [parallel_mem hk]) (parallel_mem hk).2
      --> inv : ∀ {k : ℕ}, k ≤ K → arcsin (sin (parallel K k)) = parallel K k
      have zone := inZone σ hk
        ⟨(inv hk.le).ge.trans (arcsin_le_arcsin m.1), (arcsin_le_arcsin m.2).trans (inv hk).le⟩
      --> zone : InZone K σ k (π / 2 - (-1) ^ σ * arcsin c)
      obtain e | e := neg_one_pow_eq_or ℝ σ <;> simpa [e, arccos] using zone
  --> key : ∫ (t : ℝ) in -1..1, g (arccos t) ≤ ∑ σ ∈ range 2, ∑ k ∈ range K, (sin (parallel K (k + 1)) - sin (parallel K k)) * P σ k
  grw [mean_height, smul_eq_mul, key]
  --> ⊢ 2⁻¹ * ∑ σ ∈ range 2, ∑ k ∈ range K, … * P σ k ≤ ∑ σ ∈ range 2, ∑ k ∈ range K, (sin (parallel K (k + 1)) - sin (parallel K k)) / 2 * P σ k
  simp only [mul_sum, div_eq_inv_mul, mul_assoc, le_rfl]

/-! ### Directions -/

/-- The direction with the tilt `θ` and the azimuth `φ`. -/
def polarDir (θ φ : ℝ) : Dir :=
  ⟨!₂[sin θ * cos φ, sin θ * sin φ, cos θ], by
    --> ⊢ !₂[sin θ * cos φ, sin θ * sin φ, cos θ] ∈ Metric.sphere 0 1
    simp [EuclideanSpace.norm_eq, Fin.sum_univ_three, mul_pow, ← mul_add]⟩

@[fun_prop]
theorem continuous_polarDir : Continuous fun p : ℝ × ℝ => polarDir p.1 p.2 := by
  unfold polarDir; /-> ⊢ Continuous fun p => ⟨!₂[sin p.1 * cos p.2, sin p.1 * sin p.2, cos p.1], ⋯⟩ -/ fun_prop

theorem polarDir_arccos (h : a ∈ Set.Icc (-1) 1) (φ : ℝ) :
    polarDir (arccos a) φ = direction a φ := by
  simp [polarDir, direction, sin_arccos, cos_arccos h.1 h.2]

/-- A negative tilt gives the same ring. -/
theorem mean_polarDir_neg (f : Dir → E) (θ : ℝ) :
    ∫ φ, f (polarDir (-θ) φ) ∂𝕋 = ∫ φ, f (polarDir θ φ) ∂𝕋 := by
  rw [← mean_turn_add (by simp [polarDir]) π]; /-> ⊢ ∫ (φ : ℝ), f (polarDir (-θ) (φ + π)) ∂𝕋 = ∫ (φ : ℝ), f (polarDir θ φ) ∂𝕋 -/ simp [polarDir]

theorem mean_dir_neg (f : Dir → E) : ∫ n, f (-n) ∂𝕊 = ∫ n, f n ∂𝕊 := by
  obtain ⟨F, rfl⟩ := Subtype.val_injective.surjective_comp_right f
  --> F : Space → E
  --> ⊢ ∫ (n : Dir), (fun g => g ∘ Subtype.val) F (-n) ∂𝕊 = ∫ (n : Dir), (fun g => g ∘ Subtype.val) F n ∂𝕊
  exact integral_dir_comp (.neg ℝ) F

/-- The mean over directions, ring by ring. -/
theorem mean_dir {f : Dir → E} (hf : Integrable f 𝕊) :
    ∫ n, f n ∂𝕊 = ∫ c, ∫ φ, f (polarDir (arccos c) φ) ∂𝕋 ∂heightMeasure := by
  have m : MeasurePreserving (fun p => polarDir (arccos p.1) p.2) (heightMeasure.prod 𝕋) 𝕊 := by
    refine measurePreserving_of_integral (Continuous.measurable (by fun_prop)) fun f hf => ?_
    --> hf✝ : Integrable f✝ 𝕊;  f : Dir → ℂ;  hf : Continuous f
    --> ⊢ ∫ (x : ℝ × ℝ), f (polarDir (arccos x.1) x.2) ∂heightMeasure.prod 𝕋 = ∫ (z : Dir), f z ∂𝕊
    obtain ⟨F, hF, rfl⟩ := (MeasurableEmbedding.subtype_coe
      Metric.isClosed_sphere.measurableSet).exists_measurable_extend hf.measurable fun _ => ⟨0⟩
    --> f : Dir → E;  F : Space → ℂ;  hF : Measurable F;  hf : Continuous (F ∘ Subtype.val)
    --> ⊢ ∫ (x : ℝ × ℝ), (F ∘ Subtype.val) (polarDir (arccos x.1) x.2) ∂heightMeasure.prod 𝕋 = ∫ (z : Dir), (F ∘ Subtype.val) z ∂𝕊
    obtain ⟨C, hC⟩ := hf.bounded_above_of_compact_support (.of_compactSpace _)
    --> C : ℝ;  hC : ∀ (x : Dir), ‖(F ∘ Subtype.val) x‖ ≤ C
    rw [integral_prod _ (hasMean (hf.comp' (by fun_prop)))]
    --> ⊢ ∫ (x : ℝ), ∫ (y : ℝ), (F ∘ Subtype.val) (polarDir (arccos (x, y).1) (x, y).2) ∂𝕋 ∂heightMeasure = ∫ (z : Dir), (F ∘ Subtype.val) z ∂𝕊
    refine (integral_congr_ae (ae_height.mono fun c hc => ?_)).trans (integral_dir_eq hF hC).symm
    --> c : ℝ;  hc : c ∈ Set.Icc (-1) 1
    --> ⊢ ∫ (y : ℝ), (F ∘ Subtype.val) (polarDir (arccos (c, y).1) (c, y).2) ∂𝕋 = (∫ (φ : ℝ) in -π..π, F (direction c φ)) / (2 * ↑π)
    simp [mean_turn, polarDir_arccos hc, div_eq_inv_mul]
  refine .trans ?_ (integral_prod _ (m.integrable_comp_of_integrable hf))
  --> ⊢ ∫ (n : Dir), f n ∂𝕊 = ∫ (z : ℝ × ℝ), (f ∘ fun p => polarDir (arccos p.1) p.2) z ∂heightMeasure.prod 𝕋
  rw [← m.map_eq] at hf ⊢
  --> hf : Integrable f (Measure.map (fun p => polarDir (arccos p.1) p.2) (heightMeasure.prod 𝕋))
  --> ⊢ ∫ (n : Dir), f n ∂Measure.map (fun p => polarDir (arccos p.1) p.2) (heightMeasure.prod 𝕋) = …
  exact integral_map m.aemeasurable hf.1

/-- The mean over directions, zone by zone. -/
theorem norm_mean_dir_le {f : Dir → E} {P : ℕ → ℕ → ℝ} (hK : 0 < K)
    (h : ∀ σ k θ, InZone K σ k θ → ∀ φ, ‖f (polarDir θ φ)‖ ≤ P σ k) (hf : Continuous f) :
    ‖∫ n, f n ∂𝕊‖ ≤ ∑ σ ∈ range 2, ∑ k ∈ range K,
      (sin (parallel K (k + 1)) - sin (parallel K k)) / 2 * P σ k := by
  grw [norm_integral_le_integral_norm, mean_dir hasMean]
  --> ⊢ ∫ (c : ℝ), ∫ (φ : ℝ), ‖f (polarDir (arccos c) φ)‖ ∂𝕋 ∂heightMeasure ≤ …
  exact mean_height_le (g := fun θ => ∫ φ, ‖f (polarDir θ φ)‖ ∂𝕋) hK fun σ k θ zone =>
    mean_le_const (.of_forall (h σ k θ zone))

end Jellium.Sharp.Grid

end

end Jellium.Upper.Sharp.Quadrature.Means

section Jellium.Upper.Sharp.Lengths.Felt

/-!
# The density matrix, smoothed by a Gaussian

`smoothedJoint σ B A p` is the energy of two unit charges that belong to the dipoles `A` and `B`, if
they repel by a Gaussian, and are `p` apart before `B` is moved. It is entire in `A` and `p`. It and
its differences are integrals of the density matrix against kernels that are spread out.

## Main statements

* `feels_of_size` bounds such integrals by the chance that ends meet.
* `Feels.of_normLe` is better for very wide kernels of mean zero.
* `norm_mean_smoothedJoint_le` serves for narrow ones, where only the random axis keeps the far end
  away.
-/

open MeasureTheory Real Finset Numerics Jellium.Math Jellium.Kick Jellium.Growth
open scoped Shortcuts

noncomputable section

namespace Jellium.Sharp

/-- The density matrix, averaged with a Gaussian over the position of the real dipole. -/
def smoothedJoint (σ : ℝ) (B : Dipole) (A : ComplexEnds) (p : ComplexPoint) : ℂ :=
  ∫ r, complexGaussian σ (p - ofSpace r) * joint A (ofDipole ((r, r) + B))

variable {σ w v : ℝ} {B : Dipole} {A : ComplexEnds} {p : ComplexPoint}

@[fun_prop] theorem continuous_joint_ends :
    Continuous fun p : ComplexEnds × ComplexEnds => joint p.1 p.2 :=
  differentiable_joint.continuous

section

variable (hσ : 0 < σ)
include hσ

theorem isEntireField_felt (B : Dipole) :
    IsEntireField fun (x : ComplexEnds × ComplexPoint) r =>
      complexGaussian σ (x.2 - ofSpace r) * joint x.1 (ofDipole ((r, r) + B)) :=
  have ⟨_, hC, le⟩ := exists_norm_joint_le
  ((isEntireField_complexGaussian hσ).comp differentiable_snd).of_le
    (fun _ => Continuous.measurable (by unfold ofDipole; /-> ⊢ Continuous fun r => complexGaussian σ (x✝.2 - ofSpace r) * joint x✝.1 (ofSpace ((r, r) + B).1, ofSpace ((r, r) + B).2) -/ fun_prop))
    (fun _ => by have := differentiable_joint; fun_prop) hC.fst'
    fun _ _ => norm_mul_le_of_le le_rfl (le ..)

theorem differentiable_smoothedJoint (B : Dipole) :
    Differentiable ℂ fun x : ComplexEnds × ComplexPoint => smoothedJoint σ B x.1 x.2 :=
  (isEntireField_felt hσ B).differentiable_integral

/-- It is bounded along real shifts of `p`, locally uniformly in `A` and `p`. -/
theorem exists_norm_smoothedJoint_le (B : Dipole) :
    ∃ C : ComplexEnds × ComplexPoint → ℝ,
      Continuous C ∧ ∀ A p t, ‖smoothedJoint σ B A (ofSpace t - p)‖ ≤ C (A, p) := by
  obtain ⟨C, hC, le⟩ := exists_norm_joint_le
  --> C : ComplexEnds → ℝ;  hC : Continuous C
  --> le : ∀ (A : ComplexEnds) (B : Space × Space), ‖joint A (ofDipole B)‖ ≤ C A
  refine ⟨fun x => exp ((‖x.2.im‖ / σ) ^ 2) * C x.1, by fun_prop, fun A p t => ?_⟩
  --> A : ComplexEnds;  p : ComplexPoint;  t : Space
  --> ⊢ ‖smoothedJoint σ B A (ofSpace t - p)‖ ≤ (fun x => rexp ((‖x.2.im‖ / σ) ^ 2) * C x.1) (A, p)
  refine (norm_integral_le_of_norm_le
    (((integrable_of_integral_eq_one (integral_unitGaussian hσ _)).const_mul _).mul_const _)
    (.of_forall fun r => norm_mul_le_of_le
      (norm_complexGaussian_le (v := ‖p.im‖ / σ) hσ (by simp [hσ.ne']) r) (le ..))).trans_eq ?_
  --> ⊢ ∫ (x : Space), rexp ((‖p.im‖ / σ) ^ 2) * unitGaussian σ ((ofSpace t - p).re - x) * C A = …
  rw [integral_mul_const, integral_const_mul, integral_unitGaussian hσ, mul_one]

theorem smoothedJoint_sub (z : ℂ) :
    smoothedJoint σ B A p - z =
      ∫ r, complexGaussian σ (p - ofSpace r) * (joint A (ofDipole ((r, r) + B)) - z) := by
  simp only [mul_sub]
  --> ⊢ smoothedJoint σ B A p - z = ∫ (r : Space), complexGaussian σ (p - ofSpace r) * joint A (ofDipole ((r, r) + B)) - complexGaussian σ (p - ofSpace r) * z
  rw [integral_sub ((isEntireField_felt hσ B).integrable (A, p))
      (((isEntireField_complexGaussian hσ).integrable p).mul_const z),
    integral_mul_const, integral_complexGaussian hσ, one_mul, smoothedJoint]

end

/-! ### What a kernel can feel -/

/-- A kernel that is spread over the volume `V` feels at most `M` of `F`, in the mean over the axes.
It may have to be neutral. -/
def Feels (F : Dir → Space → ℂ) (neutral : Prop) (V M : ℝ) : Prop :=
  ∃ m, AxisMeanLe m M ∧
    ∀ n (K : Space → ℂ) a, Continuous K → Spreads (‖K ·‖) a V → (neutral → ∫ r, K r = 0) →
      ‖∫ r, K r * F n r‖ ≤ a * m n

variable {V M : ℝ}

/-- A wide kernel is small in `L²`. -/
theorem Feels.of_normLe {F : Dir → Space → ℂ} (hV : 0 < V)
    (h : ∀ n K, ∀ a > 0,
      Integrable K → NormLe volume K a → ∫ r, K r = 0 → ‖∫ r, K r * F n r‖ ≤ a * M) :
    Feels F True V (M / √V) := by
  refine ⟨_, .const _, fun n K a hK spread zero => ?_⟩
  --> n : Dir;  K : Space → ℂ;  a : ℝ;  hK : Continuous K;  spread : Spreads (fun x => ‖K x‖) a V
  --> zero : True → ∫ (r : Space), K r = 0  ⊢ ‖∫ (r : Space), K r * F n r‖ ≤ a * (M / √V)
  have top (r) := (le_div_iff₀ hV).2 (spread.top r)
  --> top : ∀ (r : Space), ‖K r‖ ≤ a / V
  obtain rfl | pos := ((mul_nonneg (norm_nonneg _) hV.le).trans (spread.top 0)).eq_or_lt
  --> spread : Spreads (fun x => ‖K x‖) 0 V;  top : ∀ (r : Space), ‖K r‖ ≤ 0 / V
  --> ⊢ ‖∫ (r : Space), K r * F n r‖ ≤ 0 * (M / √V)
  · simp [show ∀ r, K r = 0 by simpa using top]
  --> pos : 0 < a
  refine (h n K √(a * (a / V)) (by positivity) (spread.integrable hK)
    (.of_sq_le hK.aestronglyMeasurable ((spread.integrable hK).norm.mul_const (a / V))
      (.of_forall fun r => by grw [← top r, sq]) ?_) (zero trivial)).trans_eq ?_
  --> ⊢ ∫ (x : Space), ‖K x‖ * (a / V) ≤ a * (a / V)
  · grw [integral_mul_const, spread.total.integral_le fun _ => norm_nonneg _]
  --> ⊢ √(a * (a / V)) * M = a * (M / √V)
  · rw [← mul_div_assoc, sqrt_div' _ hV.le, sqrt_mul_self pos.le]; /-> ⊢ a / √V * M = a * (M / √V) -/ ring

/-- A neutral kernel doesn't feel the constant part of the density matrix. -/
theorem norm_integral_neutral_le {K : Space → ℂ} {z : ℂ} {a : ℝ}
    (h : OuterNormLe volume (fun r => ‖joint A (ofDipole ((r, r) + B)) - z‖) M) (hi : Integrable K)
    (hK : NormLe volume K a) (zero : ∫ r, K r = 0) :
    ‖∫ r, K r * joint A (ofDipole ((r, r) + B))‖ ≤ a * M := by
  obtain ⟨C, -, sup⟩ := exists_norm_joint_le
  --> C : ComplexEnds → ℝ;  sup : ∀ (A : ComplexEnds) (B : Space × Space), ‖joint A (ofDipole B)‖ ≤ C A
  have le := norm_integral_le_of_outerNormLe
    ((OuterNormLe.of_sq_le hK.integrable_sq (fun _ => le_rfl) le_rfl).mono hK.le) h
    (fun _ => norm_nonneg _) fun _ => norm_mul_le ..
  --> le : ‖∫ (t : Space), K t * (joint A (ofDipole ((t, t) + B)) - z)‖ ≤ a * M
  simp only [mul_sub] at le
  --> le : ‖∫ (t : Space), K t * joint A (ofDipole ((t, t) + B)) - K t * z‖ ≤ a * M
  rwa [integral_sub (hi.mul_bdd (Continuous.aestronglyMeasurable (by unfold ofDipole; /-> ⊢ Continuous fun x => joint A (ofSpace ((x, x) + B).1, ofSpace ((x, x) + B).2) -/ fun_prop))
      (.of_forall fun _ => sup ..)) (hi.mul_const z),
    integral_mul_const, zero, zero_mul, sub_zero] at le

/-- The density matrix has the size of leg `k` and class `j`, if we take its real ends for
`X, Y, x, y`. -/
def HasLegSize (ρ k j : ℕ) (A : ComplexEnds) (B : Dipole) (X Y x y : Space) : Prop :=
  ∀ r, Sized ‖joint A (ofDipole ((r, r) + B))‖ ρ k j X Y (r + x) (r + y)

variable {ρ k j : ℕ} {X Y x y : Space} (start : length_level 0 = 0)
include start

/-- The bound for any kernel, if both ends have the same height. -/
theorem feels_of_size {A : Dir → ComplexEnds} {X : Dir → Space} (hρ : ρ < length_even_routes)
    (e : length_lift ρ k 0 = length_lift ρ k 1) (hw : length_span ρ k / 4 ≤ |w|)
    (h : ∀ n, HasLegSize ρ k j (A n) B (X n) (X n + w • n) x y) (neutral : Prop) (V : ℝ) :
    Feels (fun n r => joint (A n) (ofDipole ((r, r) + B))) neutral V
      (length_bell_mean ρ k j V) := by
  have key (n) {K : Space → ℂ} {a} (hK : Spreads (‖K ·‖) a V) :=
    hK.integralLe_split start hρ (fun _ => norm_nonneg _) e (h n)
  --> key : ∀ (n : Dir) {K : Space → ℂ} {a : ℝ}, Spreads (fun x => ‖K x‖) a V → ∀ (s : ℕ), IntegralLe (fun r => ‖K r‖ * (‖joint (A n) (ofDipole ((r, r) + B))‖ - (doubleSize ρ k j (s * length_split ρ k) (X n) (X n + w • ↑n) x y r + doubleSize ρ k j (s * length_split ρ k) (X n + w • ↑n) (X n) x y r))) (a * length_split_mean s ρ k j V)
  have norm {f : Space → ℂ} {a} (h : IntegralLe (‖f ·‖) a) : ‖∫ r, f r‖ ≤ a :=
    (norm_integral_le_integral_norm _).trans (h.integral_le fun _ => norm_nonneg _)
  refine
    have plain := ⟨_, .const _, fun n K a _ hK _ => norm (by simpa [doubleSize] using key n hK 0)⟩
    iteInduction (motive := Feels _ _ V) (fun pos => min_rec' _ plain ?_) fun _ => plain
  -- On the double contacts we replace the kernel by its maximum.
  --> plain : Feels (fun n r => joint (A n) (ofDipole ((r, r) + B))) neutral V (length_split_mean 0 ρ k j V)
  --> pos : 0 < V  ⊢ Feels … neutral V (length_split_mean 1 ρ k j V + length_double ρ k j / V)
  have double {w : ℝ} (hw : length_span ρ k / 4 ≤ |w|) : ∃ v,
      AxisMeanLe v (length_double ρ k j / 2) ∧
      ∀ (n : Dir) X, IntegralLe (doubleSize ρ k j (length_split ρ k) (X + w • n) X x y) (v n) := by
    choose v mean le using exists_double hw x y
    --> v : ℕ → ℕ → Dir → ℝ
    --> mean : ∀ (l m : ℕ), AxisMeanLe (v l m) (length_balls l / 2 * length_cap (length_level m) (length_span ρ k))
    --> le : ∀ (l m : ℕ) (n : Dir) (X : Space), IntegralLe (fun r => touches l X x y r * touches m (X + w • ↑n) x y r) (v l m n)
    refine ⟨_, ?_, fun n X => .sum fun m _ => .sum fun l _ => (le _ _ n X).const_mul (abs_nonneg _)⟩
    --> ⊢ AxisMeanLe (fun n => ∑ i ∈ range (length_split ρ k), ∑ i_1 ∈ range (i + 1), |length_contact ρ k j (length_level i) (length_level i) i_1| * v (i_1 + 1) (i + 1) n) (length_double ρ k j / 2)
    simp only [length_double, sum_div, mul_div_assoc |_|, mul_div_right_comm (length_balls _)]
    --> ⊢ AxisMeanLe … (∑ x ∈ range (length_split ρ k), ∑ x_1 ∈ range (x + 1), |length_contact ρ k j (length_level x) (length_level x) x_1| * (length_balls (x_1 + 1) / 2 * length_cap (length_level (x + 1)) (length_span ρ k)))
    exact .sum _ fun m => .sum _ fun l => (mean ..).const_mul (abs_nonneg _)
  obtain ⟨⟨v, hv, le⟩, v', hv', le'⟩ := And.intro (double (hw.trans (abs_neg _).ge)) (double hw)
  --> v : Dir → ℝ;  hv : AxisMeanLe v (length_double ρ k j / 2)
  --> le : ∀ (n : Dir) (X : Space), IntegralLe (doubleSize ρ k j (length_split ρ k) (X + -w • ↑n) X x y) (v n)
  --> v' : Dir → ℝ;  hv' : AxisMeanLe v' (length_double ρ k j / 2)
  --> le' : ∀ (n : Dir) (X : Space), IntegralLe (doubleSize ρ k j (length_split ρ k) (X + w • ↑n) X x y) (v' n)
  rw [← add_halves (length_double ..), ← inv_mul_eq_div V]
  --> ⊢ Feels … neutral V (length_split_mean 1 ρ k j V + V⁻¹ * (length_double ρ k j / 2 + length_double ρ k j / 2))
  refine ⟨_, .add (.const _) ((hv.add hv').const_mul (by positivity)), fun n K a _ hK _ => ?_⟩
  --> n : Dir;  K : Space → ℂ;  a : ℝ;  x✝¹ : Continuous K;  hK : Spreads (fun x => ‖K x‖) a V
  --> x✝ : neutral → ∫ (r : Space), K r = 0
  --> ⊢ ‖∫ (r : Space), K r * … n r‖ ≤ a * (length_split_mean 1 ρ k j V + V⁻¹ * (v n + v' n))
  have top (r) := (le_div_iff₀ pos).2 (hK.top r)
  --> top : ∀ (r : Space), ‖K r‖ ≤ a / V
  refine norm ((((key n hK 1).add (((le n (X n + w • n)).add (le' n (X n))).const_mul
    ((norm_nonneg _).trans (top 0)))).mono (le_of_eq (by ring))).of_le fun r => ?_)
  --> r : Space
  --> ⊢ ‖…‖ ≤ ‖K r‖ * (‖joint (A n) (ofDipole ((r, r) + B))‖ - (doubleSize ρ k j (1 * length_split ρ k) (X n) (X n + w • ↑n) x y r + doubleSize ρ k j (1 * length_split ρ k) (X n + w • ↑n) (X n) x y r)) + a / V * (doubleSize ρ k j (length_split ρ k) (X n + w • ↑n + -w • ↑n) (X n + w • ↑n) x y r + doubleSize ρ k j (length_split ρ k) (X n + w • ↑n) (X n) x y r)
  grw [← mul_le_mul_of_nonneg_right (top r)
    (add_nonneg (doubleSize_nonneg ..) (doubleSize_nonneg ..))]
  --> ⊢ … ≤ … + ‖K r‖ * …
  simp [← mul_add]

/-- The bound at a tip `P`, in the mean over the direction of the other end. -/
theorem norm_mean_smoothedJoint_le {A : Dir → ComplexEnds}
    {P : Dir → ComplexPoint} (hσ : 0 < σ) (hρ : length_even_routes ≤ ρ)
    (hA : Continuous A) (hP : Continuous P) (hw : length_span ρ k / 4 ≤ |w|)
    (h : ∀ n, HasLegSize ρ k j (A n) B (P n).re ((P n).re + w • n) x y)
    (hp : ∀ n, ‖(P n).im‖ ≤ v * σ) (t : Space) :
    ‖∫ n, smoothedJoint σ B (A n) (P n - ofSpace t) ∂𝕊‖ ≤ exp (v ^ 2) * length_axis_mean ρ k j := by
  obtain ⟨C, hC, sup⟩ := exists_norm_joint_le
  --> C : ComplexEnds → ℝ;  hC : Continuous C
  --> sup : ∀ (A : ComplexEnds) (B : Space × Space), ‖joint A (ofDipole B)‖ ≤ C A
  have hi := (integrable_of_integral_eq_one (integral_unitGaussian hσ (-t))).const_mul (exp (v ^ 2))
  --> hi : Integrable (fun x => rexp (v ^ 2) * unitGaussian σ (-t - x)) volume
  have le (n r) : ‖complexGaussian σ (P n - ofSpace t - ofSpace ((P n).re + r))‖ ≤
      exp (v ^ 2) * unitGaussian σ (-t - r) :=
    (norm_complexGaussian_le (v := v) hσ (by simpa using hp n) _).trans_eq (by simp; /-> n : Dir;  r : Space  ⊢ unitGaussian σ ((P n).re - t - ((P n).re + r)) = unitGaussian σ (-t - r) -/ abel_nf)
  -- Measure the real dipole's position from the tip, and average over the axis first.
  conv in smoothedJoint .. => rw [smoothedJoint, ← integral_add_left_eq_self _ (P n).re]
  --> ⊢ ‖∫ (n : Dir), ∫ (x : Space), complexGaussian σ (P n - ofSpace t - ofSpace ((P n).re + x)) * joint (A n) (ofDipole (((P n).re + x, (P n).re + x) + B)) ∂volume ∂𝕊‖ ≤ …
  rw [integral_integral_swap (((hasMean (hC.comp hA)).mul_prod hi).mono'
    (Continuous.aestronglyMeasurable (by unfold ofDipole; /-> ⊢ Continuous (Function.uncurry fun n x => … * joint (A n) (ofSpace (((P n).re + x, (P n).re + x) + B).1, ofSpace (((P n).re + x, (P n).re + x) + B).2)) -/ fun_prop))
    (.of_forall fun _ => (norm_mul_le_of_le (le ..) (sup ..)).trans_eq (mul_comm ..)))]
  --> ⊢ ‖∫ (y : Space), ∫ (x : Dir), complexGaussian σ (P x - ofSpace t - ofSpace ((P x).re + y)) * joint (A x) (ofDipole (((P x).re + y, (P x).re + y) + B)) ∂𝕊‖ ≤ …
  refine (norm_integral_le_of_norm_le (hi.mul_const (length_axis_mean ρ k j))
    (.of_forall fun r => ?_)).trans_eq
    (by rw [integral_mul_const, integral_const_mul, integral_unitGaussian hσ, mul_one])
  --> r : Space
  --> ⊢ ‖∫ (x : Dir), complexGaussian σ (P x - ofSpace t - ofSpace ((P x).re + r)) * joint (A x) (ofDipole (((P x).re + r, (P x).re + r) + B)) ∂𝕊‖ ≤ rexp (v ^ 2) * unitGaussian σ (-t - r) * length_axis_mean ρ k j
  refine (((AxisMeanLe.const _).add
    (.sum _ fun l => (axisMeanLe_touches hw _ x y r).const_mul (le_max_right ..))).const_mul
    ((norm_nonneg _).trans (le Dir.up r))).norm_le fun n =>
      norm_mul_le_of_le (le n r) (le_steps start (by positivity) fun l hl => (h n _).le_tip hρ ?_)
  --> n : Dir;  l : ℕ;  hl : InLevel l (endGap (w • ↑n) (r + x) (r + y))
  --> ⊢ InLevel l (endGap ((P n).re + w • ↑n) ((P n).re + r + x) ((P n).re + r + y))
  simpa only [endGap, add_assoc, dist_add_left] using hl

end Jellium.Sharp

end

end Jellium.Upper.Sharp.Lengths.Felt

section Jellium.Upper.Sharp.Lengths.Bands

/-!
# The rule for one Gaussian of the Coulomb potential

A complex length may be shared between the two ends, which doubles its strip. But a narrow Gaussian
pins a tip to real space, so then the far end must take most of it. For wide Gaussians we use that
both charges are neutral.

We group the widths into *bands*, for each of which the certificate chooses the method and the
routes. On an *even* route, the two ends take equal shares.

## Main statements

Each bounds the error of the fine rule for the potential of the first dipole.

* `ruleErrorLe_tips` and `ruleErrorLe_cloud` treat the two parts of its charge, for a narrow
  Gaussian.
* `ruleErrorLe_whole` and `ruleErrorLe_neutral` treat the whole charge, for wider ones.
-/

open MeasureTheory Real Finset Numerics Jellium.Math Jellium.Kick Jellium.Growth
open Jellium.Sharp.Grid (differentiable_mean)
open scoped Shortcuts

noncomputable section

namespace Jellium.Sharp

/-- The assertions of `Errors.py`, and those that it imports. -/
structure LengthChecks : Prop extends RouteChecks where
  classes : length_level 0 = 0 ∧ length_least 0 = 0 ∧
    ∀ i < length_far + 1, 0 < length_class i ∧ length_least (length_class i) ≤ i ∧
      i < length_most (length_class i)
  stretch : ∀ ρ < length_routes, length_far < length_stretch ρ length_legs ∧
    ∀ k < length_legs, length_box ρ k 1 ≤ length_stretch ρ k / 4
  even : length_even_routes ≤ length_routes ∧
    ∀ ρ < length_even_routes,
      length_share ρ = 0.5 ∧ ∀ k < length_legs + 1, length_lift ρ k 0 = length_lift ρ k 1
  widths : length_width 0 = 0 ∧ length_part length_bands = 3 ∧
    ∀ b < length_bands, length_width b ≤ length_width (b + 1)
  bands : ∀ b < length_bands + 1, 0 ≤ length_width b ∧ length_route b 1 < length_even_routes ∧
    (length_part b = 1 ∧ length_even_routes ≤ length_route b 0 ∧ length_route b 0 < length_routes ∧
        (0 < length_width b ∨ length_share (length_route b 0) = 0) ∨
      (length_part b = 2 ∨ length_part b = 3) ∧ 0 < length_width b)
  quarters : ∀ a < fine_count, fine_quarter a * (1 / 4) ≤ fine_length a ∧
    fine_length a < (fine_quarter a + 1) * (1 / 4) ∧ 0 ≤ fine_volume a

/-- The potential at `p` of the dipole `x`, weighted with the density matrix. Its tips count `a`
times. -/
def gaussianPotential (a : ℂ) (σ : ℝ) (B : Dipole) (x p : ComplexPoint) : ℂ :=
  onCharge a x fun z => smoothedJoint σ B (evenEnds x) (z - p)

/-- The weighted potential of a dipole's two tips, if each in turn has the share `s` of the
dipole. -/
def tipPotential (s σ : ℝ) (B : Dipole) (x p : ComplexPoint) : ℂ :=
  mirrorKernel x * smoothedJoint σ B (sharedEnds s x) ((sharedEnds s x).1 - p) +
    dataMove.complexKernel x * smoothedJoint σ B (sharedEnds s x).swap ((sharedEnds s x).1 - p)

/-- The mean of a function of the dipole over a shell. -/
def axisMean (Ψ : ComplexPoint → ℂ) (z : ℂ) : ℂ := ∫ n, Ψ (z • ofSpace n) ∂𝕊

/-- A length lies between so many quarters. A large upper bound counts as infinite. -/
def InQuarters (least most : ℕ) (d : ℝ) : Prop := least / 4 ≤ d ∧ (most ≤ length_far → d ≤ most / 4)

theorem InQuarters.surplus_le {a b c d : ℕ} {x y : ℝ} (h : InQuarters a b x)
    (h' : InQuarters c d y) :
    length_surplus a d / 4 ≤ dist x y := by
  obtain e | ⟨hd, e⟩ : length_surplus a d = 0 ∨ d ≤ length_far ∧ length_surplus a d + d = a := by
    grind [length_surplus]
  · simp [e]
  · rify at e; /-> e : ↑(length_surplus a d) + ↑d = ↑a -/ linarith [h.1, h'.2 hd, sub_le_dist x y]

/-- The length is as long and as low as the data of the leg say. -/
@[mk_iff]
structure OnLeg (ρ k : ℕ) (z : ℂ) : Prop where
  lt : k < length_legs + 1
  re_mem : InQuarters (length_span ρ k) (length_stretch ρ k) |z.re|
  im_le : |z.im| ≤ length_height ρ k

/-- The real dipole belongs to class `j`. -/
def InClass (j : ℕ) (B : Dipole) : Prop :=
  InQuarters (length_least j) (length_most j) (dist B.1 B.2) ∧ (j = 0 → B = 0)

/-- The width `σ` belongs to band `b`. In the last band, `t²` counts how far. -/
structure InBand (b : ℕ) (σ t : ℝ) : Prop where
  lt : b < length_bands + 1
  pos : 0 < σ
  one_le : 1 ≤ t
  le : length_width b * t ^ 2 ≤ σ
  last : b < length_bands → t = 1

variable {ρ k j b part : ℕ} {σ t w c : ℝ} {z : ℂ} {B : Dipole} {Ψ : ComplexPoint → ℂ}

theorem axisMean_neg (Ψ : ComplexPoint → ℂ) (z : ℂ) : axisMean Ψ (-z) = axisMean Ψ z := by
  simpa only [axisMean, ofSpace_smul, smul_smul, Complex.ofReal_neg, Complex.ofReal_one, mul_neg,
      mul_one] using
    integral_dir_neg_smul (fun v => Ψ (z • ofSpace v)) 1

namespace LengthChecks

variable (H : LengthChecks)
include H

/-! ### Bounds on a leg -/

theorem differentiable_potential (hσ : 0 < σ) (a : ℂ) (B : Dipole) :
    Differentiable ℂ fun p : ComplexPoint × ComplexPoint => gaussianPotential a σ B p.1 p.2 :=
  have ⟨_, hC, le⟩ := exists_norm_smoothedJoint_le hσ B
  H.differentiable_onCharge a (by have := differentiable_smoothedJoint hσ B; /-> this : Differentiable ℂ fun x => smoothedJoint σ B x.1 x.2  ⊢ Differentiable ℂ fun p => smoothedJoint σ B (evenEnds p.1.1) (p.2 - p.1.2) -/ fun_prop)
    (hC.comp (differentiable_sharedEnds.continuous.prodMap continuous_id)) fun _ _ => le ..

/-- The modulus of a charge on a leg. -/
theorem chargeModulus_le (hρ : ρ < length_routes) (hk : k < length_legs) (h : InLegBox ρ k z) :
    OnLeg ρ k z ∧
    ∃ w, TipsLe z w ∧ chargeModulus part (length_lift ρ k 1) z w ≤ length_charge part ρ k := by
  obtain ⟨-, -, -, row, far, span⟩ := H.legs ρ hρ k (by omega)
  --> row : length_leg_row ρ k < length_rows ∧ length_height ρ k ≤ ↑(length_leg_row ρ k) / 16
  --> far : length_span ρ k ≤ length_far
  --> span : length_span ρ k = 0 ∨ ↑(length_span ρ k) / 4 ≤ if k < length_legs then length_box ρ k 0 else fine_map ↑fine_count
  have on : OnLeg ρ k z := ⟨by omega,
    ⟨span.elim (by simp +contextual) fun le => by grw [le, ite_eq_left hk, h.le_re, ← le_abs_self],
      fun _ => h.re_le.trans ((H.stretch ρ hρ).2 k hk)⟩,
    h.im_le.trans (ite_eq_left hk).ge⟩
  have tip (z) (on : OnLeg ρ k z) (n : Dir) := H.norm_kernel_le (p := z • ofSpace n) row.1
    (by simpa [Dir.norm_smul] using on.im_le.trans row.2)
    (on.re_mem.1.trans (length_smul_dir z n).2.ge)
  --> tip : ∀ (z : ℂ), OnLeg ρ k z → ∀ (n : Dir), ‖dataMove.complexKernel (z • ofSpace ↑n)‖ ≤ length_kernel (length_leg_row ρ k) (length_span ρ k)
  refine ⟨on, _, fun n => ⟨?_, tip z on n⟩,
    add_le_add ?_ (mul_le_mul_of_nonneg_right
      (by split_ifs <;> linarith [h.re_le, h.im_le]) ((norm_nonneg _).trans (tip z on Dir.up)))⟩
  --> n : Dir  ⊢ ‖mirrorKernel (z • ofSpace ↑n)‖ ≤ length_kernel (length_leg_row ρ k) (length_span ρ k)
  · simpa [mirrorKernel, star_ofSpace] using tip (star z) (by simpa [onLeg_iff] using on) n
  --> ⊢ (if part = 0 then 0 else atLength (momentTaper (part / 3) (length_lift ρ k 1)) z.re) ≤ if part = 0 then 0 else length_cloud (part / 3) (length_lift ρ k 1) (length_span ρ k)
  · split_ifs; /-> h✝ : part = 0  ⊢ 0 ≤ 0 -/ rfl
    --> h✝ : ¬part = 0
    --> ⊢ atLength (momentTaper (part / 3) (length_lift ρ k 1)) z.re ≤ length_cloud (part / 3) (length_lift ρ k 1) (length_span ρ k)
    exact (Taper.eval_le _).trans ((length_cloud_hull_le _ _).1 (Nat.sub_le_sub_left
      (le_min ((le_layerOf (by simp)).2 (by rw [Dir.norm_smul]; linarith [on.re_mem.1])) far) _))

/-- The rule for the mean of an entire function that is bounded by a part of the charge. -/
theorem ruleErrorLe_axisMean (hρ : ρ < length_routes) (hp : part < 4)
    (hΨ : Differentiable ℂ Ψ) {m : ℕ → ℝ} (hc : 0 ≤ c)
    (le : ∀ k z w, OnLeg ρ k z → TipsLe z w →
      ‖axisMean Ψ z‖ ≤ chargeModulus part (length_lift ρ k 1) z w * (|m k| * c)) :
    RuleErrorLe (axisMean Ψ ·)
      ((∑ k ∈ range (length_legs + 1), length_load part ρ k * |m k|) * c) := by
  have := hΨ.continuous
  --> this : Continuous Ψ
  refine (H.ruleErrorLe hρ (F := axisMean Ψ) (P := fun k => length_charge part ρ k * (|m k| * c))
    (T := wholeTaper (part / 3)) (t := |m length_legs| * c) (differentiable_mean (by fun_prop))
    (axisMean_neg Ψ) (fun k hk z h => ?_) (by positivity) fun d hd => ?_).mono (le_of_eq ?_)
  --> k : ℕ;  hk : k < length_legs;  z : ℂ;  h : InLegBox ρ k z
  --> ⊢ ‖axisMean Ψ z‖ ≤ length_charge part ρ k * (|m k| * c)
  · obtain ⟨on, w, hw, h⟩ := H.chargeModulus_le (part := part) hρ hk h
    --> on : OnLeg ρ k z;  w : ℝ;  hw : TipsLe z w
    --> h : chargeModulus part (length_lift ρ k 1) z w ≤ length_charge part ρ k
    grw [le k z w on hw, h]
  --> d : ℝ;  hd : d ≥ fine_map ↑fine_count
  --> ⊢ ‖axisMean Ψ ↑d‖ ≤ atLength (wholeTaper (part / 3)) d * (|m length_legs| * c)
  · grw [le length_legs d _
        ⟨by simp, ⟨?_, (absurd · (H.stretch ρ hρ).1.not_ge)⟩, by simp [length_height]⟩
        (tipsLe_ofReal d),
      (H.routes.2 ρ hρ).2.2.1, H.chargeModulus_le_whole d hp]
    --> ⊢ ↑(length_span ρ length_legs) / 4 ≤ |(↑d).re|
    obtain h | h := (H.legs ρ hρ _ length_legs.lt_succ_self).2.2.2.2.2
    --> h : length_span ρ length_legs = 0
    exacts [by simp [h], h.trans (by simpa using hd.le.trans (le_abs_self d))]
  --> ⊢ ∑ k ∈ range length_legs, length_weight ρ k * (length_charge part ρ k * (|m k| * c)) + (wholeTaper (part / 3)).mass (1 / 4) (length_span ρ length_legs) * (|m length_legs| * c) = … * c
  · rw [sum_mul, sum_range_succ, mul_assoc, length_load, ite_eq_right (lt_irrefl _)]
    --> ⊢ … = ∑ x ∈ range length_legs, length_load part ρ x * |m x| * c + 4 * π * (1 / 4) ^ 3 * ((↑length_far + 1) ^ 3 * length_whole (part / 3) length_far + ∑ i ∈ range (length_far + 1), if length_span ρ length_legs ≤ i then (↑i + 1) ^ 2 * length_whole (part / 3) i else 0) * (|m length_legs| * c)
    exact congrArg₂ _
      (sum_congr rfl fun k hk => by simp [length_load, mem_range.1 hk, mul_assoc]) rfl

variable (hB : InClass j B)
include hB

/-- The density matrix on a leg, for either order of the ends. -/
theorem hasLegSize (hρ : ρ < length_routes) (on : OnLeg ρ k z) (n : Dir) :
    letI A := sharedEnds (length_share ρ) (z • ofSpace n)
    HasLegSize ρ k j A B A.1.re A.2.re B.1 B.2 ∧
    HasLegSize ρ k j A.swap B A.1.re A.2.re B.1 B.2 := by
  obtain ⟨first, second, ⟨hn, hole, chart⟩, -⟩ := H.legs ρ hρ k on.lt
  --> first : length_lift ρ k 0 < strip_heights ∧ length_share ρ * length_height ρ k ≤ strip_height (length_lift ρ k 0)
  --> second : length_lift ρ k 1 < strip_heights ∧ (1 - length_share ρ) * length_height ρ k ≤ strip_height (length_lift ρ k 1)
  --> hn : length_chart ρ k < strip_charts;  hole : strip_chart_function (length_chart ρ k) = 0
  --> chart : length_height ρ k ≤ strip_chart_height (length_chart ρ k)
  obtain ⟨s₀, s₁⟩ := (H.routes.2 ρ hρ).1.imp_right sub_nonneg.2
  --> s₀ : 0 ≤ length_share ρ;  s₁ : 0 ≤ 1 - length_share ρ
  have line {z} (on : OnLeg ρ k z) := H.strips.extent_le_beyond (p := z • ofSpace n) (kind := 3)
    (i := 4 * length_span ρ k) (by simpa [Dir.norm_smul] using on.im_le.trans chart) hn (by simp)
    (by push_cast [ComplexPoint.re_smul_ofSpace, Dir.norm_smul]; /-> on✝ : OnLeg ρ k z✝  ⊢ 4 * ↑(length_span ρ k) * (1 / 16) ≤ |z.re| -/ linarith [on.re_mem.1])
  --> line : ∀ {z : ℂ}, OnLeg ρ k z → extent 3 (charted (strip_chart_function (length_chart ρ k)) (z • ofSpace ↑n).length) ≤ strip_beyond (length_chart ρ k) 3 (4 * length_span ρ k)
  simp only [hole, charted, extent, Nat.reduceEqDiff, ite_false, ← dressedHole.eq_1] at line
  --> line : ∀ {z : ℂ}, OnLeg ρ k z → ‖dressedHole (z • ofSpace ↑n)‖ ≤ …
  have key {A : ComplexEnds} {cx cy z xx yy xy yx} (on : OnLeg ρ k z)
      (e : A.1 - A.2 = z • ofSpace n) (hx : AtHeight cx A.1) (hy : AtHeight cy A.2)
      (r he a b c d) :=
    H.strips.norm_joint_le (B := (r, r) + B) (d := length_span ρ k) (e := length_least j) (xx := xx)
      (yy := yy) (xy := xy) (yx := yx)
      (line := strip_beyond (length_chart ρ k) 3 (4 * length_span ρ k)) hx hy
      (by simpa [e, Reaches, Dir.norm_smul] using on.re_mem.1) he a b c d (by
        --> on✝ : OnLeg ρ k z✝;  A : ComplexEnds;  cx cy xx yy xy yx : ℕ;  e : A.1 - A.2 = z • ofSpace ↑n
        --> hx : AtHeight cx A.1;  hy : AtHeight cy A.2;  r : Space
        --> he : Reaches (ofSpace ((r, r) + B).1 - ofSpace ((r, r) + B).2) (length_least j)
        --> a : Reaches (A.1 - ofSpace ((r, r) + B).1) xx;  b : Reaches (A.2 - ofSpace ((r, r) + B).2) yy
        --> c : Reaches (A.1 - ofSpace ((r, r) + B).2) xy;  d : Reaches (A.2 - ofSpace ((r, r) + B).1) yx
        --> ⊢ HasLine (A.1 - A.2) (strip_beyond (length_chart ρ k) 3 (4 * length_span ρ k))
        rw [e, HasLine, star_smul, star_ofSpace]
        --> ⊢ ‖dressedHole (z • ofSpace ↑n)‖ ≤ strip_beyond (length_chart ρ k) 3 (4 * length_span ρ k) ∧ ‖dressedHole (star z • ofSpace ↑n)‖ ≤ strip_beyond (length_chart ρ k) 3 (4 * length_span ρ k)
        exact ⟨line on, line (by simpa [onLeg_iff] using on)⟩)
  simp only [Reaches, ComplexPoint.re_sub, ComplexPoint.re_ofSpace, ← dist_eq_norm, Prod.fst_add,
    Prod.snd_add, dist_add_left, hB.1.1, forall_const] at key
  -- Each end has its share of the height.
  obtain ⟨e, e'⟩ := norm_im_sharedEnds (s := length_share ρ) z n
  --> e : ‖(sharedEnds (length_share ρ) (z • ofSpace ↑n)).1.im‖ = |length_share ρ| * |z.im|
  --> e' : ‖(sharedEnds (length_share ρ) (z • ofSpace ↑n)).2.im‖ = |1 - length_share ρ| * |z.im|
  set A := sharedEnds (length_share ρ) (z • ofSpace n)
  --> ⊢ HasLegSize ρ k j A B A.1.re A.2.re B.1 B.2 ∧ HasLegSize ρ k j (Prod.swap A) B A.1.re A.2.re B.1 B.2
  have vector : A.1 - A.2 = z • ofSpace n := by simp only [A, sharedEnds]; /-> ⊢ ↑(length_share ρ) • z • ofSpace ↑n - (↑(length_share ρ) - 1) • z • ofSpace ↑n = z • ofSpace ↑n -/ module
  clear_value A
  have hx : AtHeight _ A.1 := ⟨first.1, by grw [e, abs_of_nonneg s₀, on.im_le, first.2]⟩
  --> hx : AtHeight (length_lift ρ k 0) A.1
  have hy : AtHeight _ A.2 := ⟨second.1, by grw [e', abs_of_nonneg s₁, on.im_le, second.2]⟩
  --> hy : AtHeight (length_lift ρ k 1) A.2
  have long : dist A.1.re A.2.re = |z.re| := by
    rw [dist_eq_norm, ← ComplexPoint.re_sub, vector, ComplexPoint.re_smul_ofSpace, Dir.norm_smul]
  have sized {N r} (le) : Sized N ρ k j A.1.re A.2.re (r + B.1) (r + B.2) :=
    ⟨long ▸ on.re_mem.1, by simpa using hB.1.1, by
      --> N : ℝ;  r : Space
      --> le : ∀ {xx yy xy yx : ℕ}, ↑xx / 4 ≤ dist A.1.re (r + B.1) → ↑yy / 4 ≤ dist A.2.re (r + B.2) → ↑xy / 4 ≤ dist A.1.re (r + B.2) → ↑yx / 4 ≤ dist A.2.re (r + B.1) → N ≤ length_either ρ k j xx yy xy yx
      --> ⊢ ↑(length_apart ρ k j) / 4 ≤ dist (dist A.1.re A.2.re) (dist (r + B.1) (r + B.2))
      rw [long, dist_add_left]
      --> ⊢ ↑(length_apart ρ k j) / 4 ≤ dist |z.re| (dist B.1 B.2)
      exact max_rec' (fun n : ℕ => (n / 4 : ℝ) ≤ _) (on.re_mem.surplus_le hB.1)
        ((hB.1.surplus_le on.re_mem).trans_eq (dist_comm ..)), le⟩
  exact ⟨fun r => sized fun a b c d => le_max_of_le_left (key on vector hx hy r a b c d),
    fun r => sized fun a b c d =>
      le_max_of_le_right ((key (z := -z) (A := A.swap) (by simpa [onLeg_iff] using on)
        (by simp [← vector]) hy hx r d c b a).trans_eq strip_size_swap)⟩

variable (hb : InBand b σ t)
include hb

/-! ### The four methods -/

omit hB in
theorem width_le : length_width b ≤ σ :=
  (le_mul_of_one_le_right (H.bands b hb.lt).1 (one_le_pow₀ hb.one_le)).trans hb.le

omit hB in
/-- The height of a tip, in units of the width. -/
theorem le_blur (hρ : ρ < length_routes) (on : OnLeg ρ k z)
    (h : 0 < length_width b ∨ length_share ρ = 0) :
    |length_share ρ| * |z.im| ≤ length_blur ρ k (length_width b) * σ := by
  obtain ⟨share, _⟩ := And.intro (H.routes.2 _ hρ).1.1 ((abs_nonneg _).trans on.im_le)
  --> share : 0 ≤ length_share ρ;  right✝ : 0 ≤ length_height ρ k
  obtain h | h := h
  --> h : 0 < length_width b
  · grw [length_blur, ite_eq_left h, ← H.width_le hb, div_mul_cancel₀ _ h.ne', on.im_le,
      abs_of_nonneg share]
  --> h : length_share ρ = 0
  · simp [length_blur, h]

/-- **The tips**, under a narrow Gaussian. -/
theorem ruleErrorLe_tips (part : length_part b = 1) (p : Space) :
    RuleErrorLe (axisMean (tipPotential (length_share (length_route b 0)) σ B · (ofSpace p)) ·)
      (length_piece 0 b j * 1) := by
  obtain ⟨-, odd, hρ, reach⟩ := (H.bands b hb.lt).2.2.resolve_right (by omega)
  --> odd : length_even_routes ≤ length_route b 0;  hρ : length_route b 0 < length_routes
  --> reach : 0 < length_width b ∨ length_share (length_route b 0) = 0
  obtain ⟨hf, _, _⟩ := And.intro (differentiable_smoothedJoint hb.pos B)
    (And.intro H.differentiable_mirrorKernel H.move.low.differentiable_complexKernel)
  --> hf : Differentiable ℂ fun x => smoothedJoint σ B x.1 x.2;  left✝ : Differentiable ℂ mirrorKernel
  --> right✝ : Differentiable ℂ dataMove.complexKernel
  refine H.ruleErrorLe_axisMean hρ four_pos (by unfold tipPotential Prod.swap; fun_prop) zero_le_one
    fun k z w on hw => ?_
  --> k : ℕ;  z : ℂ;  w : ℝ;  on : OnLeg (length_route b 0) k z;  hw : TipsLe z w
  --> ⊢ ‖axisMean … z‖ ≤ chargeModulus 0 (length_lift (length_route b 0) k 1) z w * (|length_felt 0 b j k| * 1)
  have size := H.hasLegSize hB hρ on
  have hA := (differentiable_sharedEnds (s := length_share (length_route b 0))).continuous.comp
    (f := fun n : Dir => z • ofSpace n) (by fun_prop)
  --> hA : Continuous (sharedEnds (length_share (length_route b 0)) ∘ fun n => z • ofSpace ↑n)
  simp only [re_sharedEnds] at size
  have one {A x y} (hc h) := (norm_mean_smoothedJoint_le (A := A) (B := B) (j := j) (x := x)
    (y := y) H.classes.1 hb.pos odd hc hA.fst (on.re_mem.1.trans (abs_neg _).ge) h
    (fun n => (norm_im_sharedEnds z n).1.trans_le (H.le_blur hb hρ on reach)) p).trans
    (le_abs_self (length_felt 0 b j k))
  -- The charge of a tip doesn't depend on the axis.
  have := hf.continuous
  --> this : Continuous fun x => smoothedJoint σ B x.1 x.2
  simp +singlePass only [axisMean]
  --> ⊢ ‖∫ (n : Dir), tipPotential (length_share (length_route b 0)) σ B (z • ofSpace ↑n) (ofSpace p) ∂𝕊‖ ≤ …
  simp +singlePass only [tipPotential]
  simp +singlePass only [H.kernel_axis]
  rw [integral_add (hasMean (by unfold sharedEnds; /-> ⊢ Continuous fun n => mirrorKernel (z • ofSpace ↑Dir.up) * smoothedJoint σ B (↑(length_share (length_route b 0)) • z • ofSpace ↑n, (↑(length_share (length_route b 0)) - 1) • z • ofSpace ↑n) ((↑(length_share (length_route b 0)) • z • ofSpace ↑n, (↑(length_share (length_route b 0)) - 1) • z • ofSpace ↑n).1 - ofSpace p) -/ fun_prop))
      (hasMean (by unfold sharedEnds; /-> ⊢ Continuous fun n => dataMove.complexKernel (z • ofSpace ↑Dir.up) * smoothedJoint σ B (↑(length_share (length_route b 0)) • z • ofSpace ↑n, (↑(length_share (length_route b 0)) - 1) • z • ofSpace ↑n).swap ((↑(length_share (length_route b 0)) • z • ofSpace ↑n, (↑(length_share (length_route b 0)) - 1) • z • ofSpace ↑n).1 - ofSpace p) -/ fun_prop)),
    integral_const_mul, integral_const_mul]
  exact (norm_add_le_of_le (norm_mul_le_of_le (hw _).1 (one hA (size · |>.1)))
    (norm_mul_le_of_le (hw _).2 (one (continuous_swap.comp hA) (size · |>.2)))).trans_eq
    (by simp [chargeModulus]; /-> ⊢ w * |length_felt 0 b j k| + w * |length_felt 0 b j k| = 2 * w * |length_felt 0 b j k| -/ ring)

omit hB in
theorem route_lt : length_route b 1 < length_routes := (H.bands b hb.lt).2.1.trans_le H.even.1

/-- What holds on a leg of the band's even route. -/
theorem even_leg (on : OnLeg (length_route b 1) k z) :
    letI c := length_lift (length_route b 1) k 1
    c < strip_heights ∧ 2⁻¹ * |z.im| ≤ strip_height c ∧
    (length_part b ≠ 1 → 2⁻¹ * |z.im| ≤ length_blur (length_route b 1) k (length_width b) * σ) ∧
    ∀ neutral V, Feels (fun n r => joint (evenEnds (z • ofSpace n)) (ofDipole ((r, r) + B)))
      neutral V (length_bell_mean (length_route b 1) k j V) := by
  obtain ⟨-, even, h⟩ := H.bands b hb.lt
  --> even : length_route b 1 < length_even_routes
  --> h : length_part b = 1 ∧ length_even_routes ≤ length_route b 0 ∧ length_route b 0 < length_routes ∧ (0 < length_width b ∨ length_share (length_route b 0) = 0) ∨ (length_part b = 2 ∨ length_part b = 3) ∧ 0 < length_width b
  obtain ⟨share, same⟩ := H.even.2 _ even
  --> share : length_share (length_route b 1) = 0.5
  --> same : ∀ k < length_legs + 1, length_lift (length_route b 1) k 0 = length_lift (length_route b 1) k 1
  obtain ⟨-, ⟨hc, height⟩, -⟩ := H.legs _ (H.route_lt hb) k on.lt
  --> hc : length_lift (length_route b 1) k 1 < strip_heights
  --> height : (1 - length_share (length_route b 1)) * length_height (length_route b 1) k ≤ strip_height (length_lift (length_route b 1) k 1)
  have size := H.hasLegSize hB (H.route_lt hb) on
  have reach := H.le_blur hb (H.route_lt hb) on
  --> reach : 0 < length_width b ∨ length_share (length_route b 1) = 0 → |length_share (length_route b 1)| * |z.im| ≤ length_blur (length_route b 1) k (length_width b) * σ
  simp only [share.trans (by norm_num : _ = (2⁻¹ : ℝ)), re_sharedEnds] at height reach size
  --> height : (1 - 2⁻¹) * length_height (length_route b 1) k ≤ strip_height (length_lift (length_route b 1) k 1)
  --> reach : 0 < length_width b ∨ 2⁻¹ = 0 → |2⁻¹| * |z.im| ≤ length_blur (length_route b 1) k (length_width b) * σ
  --> size : ∀ (n : Dir), HasLegSize (length_route b 1) k j (sharedEnds 2⁻¹ (z • ofSpace ↑n)) B (sharedEnds 2⁻¹ (z • ofSpace ↑n)).1.re ((sharedEnds 2⁻¹ (z • ofSpace ↑n)).1.re + -z.re • ↑n) B.1 B.2 ∧ HasLegSize (length_route b 1) k j (Prod.swap (sharedEnds 2⁻¹ (z • ofSpace ↑n))) B (sharedEnds 2⁻¹ (z • ofSpace ↑n)).1.re ((sharedEnds 2⁻¹ (z • ofSpace ↑n)).1.re + -z.re • ↑n) B.1 B.2
  exact ⟨hc, by linarith [on.im_le],
    fun ne => by simpa using reach (.inl (h.resolve_left (ne ·.1)).2),
    feels_of_size H.classes.1 even (same k on.lt) (on.re_mem.1.trans (abs_neg _).ge) (size · |>.1)⟩

/-- What a Gaussian feels on a leg of the even route, if its centre has the height `v σ`. -/
theorem exists_smoothedJoint_le (on : OnLeg (length_route b 1) k z) (v : ℝ) :
    ∃ m, AxisMeanLe m
        (|exp (v ^ 2) * length_bell_mean (length_route b 1) k j ((√π * length_width b) ^ 3)| * 1) ∧
      ∀ (n : Dir) (p : ComplexPoint),
        ‖p.im‖ ≤ v * σ → ‖smoothedJoint σ B (evenEnds (z • ofSpace n)) p‖ ≤ m n :=
  have ⟨_, mean, le⟩ := (H.even_leg hB hb on).2.2.2 False ((√π * length_width b) ^ 3)
  ⟨_, (mean.const_mul (exp_nonneg (v ^ 2))).mono (by grw [mul_one, ← le_abs_self]), fun n _ hp =>
    le n _ _ (by fun_prop)
      (spreads_complexGaussian hb.pos ⟨(H.bands b hb.lt).1, H.width_le hb⟩ hp) nofun⟩

/-- **The cloud**, under a narrow Gaussian. -/
theorem ruleErrorLe_cloud (p : Space) :
    RuleErrorLe (axisMean (gaussianPotential 0 σ B · (ofSpace p)) ·) (length_piece 1 b j * 1) := by
  have := H.differentiable_potential hb.pos 0 B
  --> this : Differentiable ℂ fun p => gaussianPotential 0 σ B p.1 p.2
  refine H.ruleErrorLe_axisMean (H.route_lt hb) (by simp) (by fun_prop) zero_le_one
    fun k z w on hw => ?_
  --> k : ℕ;  z : ℂ;  w : ℝ;  on : OnLeg (length_route b 1) k z;  hw : TipsLe z w
  --> ⊢ ‖axisMean … z‖ ≤ chargeModulus 1 (length_lift (length_route b 1) k 1) z w * (|length_felt 1 b j k| * 1)
  obtain ⟨⟨hc, hz, -⟩, m, mean, le⟩ :=
    And.intro (H.even_leg hB hb on) (H.exists_smoothedJoint_le hB hb on 0)
  --> hc : length_lift (length_route b 1) k 1 < strip_heights
  --> hz : 2⁻¹ * |z.im| ≤ strip_height (length_lift (length_route b 1) k 1);  m : Dir → ℝ
  --> mean : AxisMeanLe m (|rexp (0 ^ 2) * length_bell_mean (length_route b 1) k j ((√π * length_width b) ^ 3)| * 1)
  --> le : ∀ (n : Dir) (p : ComplexPoint), ‖p.im‖ ≤ 0 * σ → ‖smoothedJoint σ B (evenEnds (z • ofSpace ↑n)) p‖ ≤ m n
  refine (mean.const_mul hw.modulus_nonneg).norm_le fun n => ?_
  --> n : Dir  ⊢ ‖… (z • ofSpace ↑n)‖ ≤ … * m n
  simpa [gaussianPotential, onCharge, chargeModulus] using H.norm_integral_cloud_le
    (φ := fun q => smoothedJoint σ B (evenEnds (z • ofSpace n)) (q - ofSpace p)) n hc hz zero_le_one
    ((norm_nonneg _).trans (le n (ofSpace p) (by simp)))
    fun q => by simpa using le n (ofSpace q - ofSpace p)

/-- **The whole charge**, by its modulus. -/
theorem ruleErrorLe_whole (part : length_part b = 2) (p : Space) :
    RuleErrorLe (axisMean (gaussianPotential 1 σ B · (ofSpace p)) ·) (length_piece 2 b j * 1) := by
  have := H.differentiable_potential hb.pos 1 B
  --> this : Differentiable ℂ fun p => gaussianPotential 1 σ B p.1 p.2
  refine H.ruleErrorLe_axisMean (H.route_lt hb) (by simp) (by fun_prop) zero_le_one
    fun k z w on hw => ?_
  --> k : ℕ;  z : ℂ;  w : ℝ;  on : OnLeg (length_route b 1) k z;  hw : TipsLe z w
  --> ⊢ ‖axisMean … z‖ ≤ chargeModulus 2 (length_lift (length_route b 1) k 1) z w * (|length_felt 2 b j k| * 1)
  obtain ⟨hc, hz, reach, -⟩ := H.even_leg hB hb on
  --> hc : length_lift (length_route b 1) k 1 < strip_heights
  --> hz : 2⁻¹ * |z.im| ≤ strip_height (length_lift (length_route b 1) k 1)
  --> reach : length_part b ≠ 1 → 2⁻¹ * |z.im| ≤ length_blur (length_route b 1) k (length_width b) * σ
  obtain ⟨m, mean, le⟩ :=
    H.exists_smoothedJoint_le hB hb on (length_blur (length_route b 1) k (length_width b))
  --> m : Dir → ℝ
  --> mean : AxisMeanLe m (|rexp (length_blur (length_route b 1) k (length_width b) ^ 2) * length_bell_mean (length_route b 1) k j ((√π * length_width b) ^ 3)| * 1)
  --> le : ∀ (n : Dir) (p : ComplexPoint), ‖p.im‖ ≤ length_blur (length_route b 1) k (length_width b) * σ → ‖smoothedJoint σ B (evenEnds (z • ofSpace ↑n)) p‖ ≤ m n
  exact (mean.const_mul hw.modulus_nonneg).norm_le fun n =>
    H.norm_onCharge_le n hc hz hw fun q hq => le n _ (by simpa using hq.trans (reach (by omega)))

/-- What a wide neutral kernel feels. -/
theorem feels_neutral (pos : 0 < length_width b) (on : OnLeg (length_route b 1) k z) :
    Feels (fun n r => joint (evenEnds (z • ofSpace n)) (ofDipole ((r, r) + B))) True
      (1.6 * (√π * (length_width b * t ^ 2)) ^ 3) (length_neutral_mean b j k / t ^ 3) := by
  obtain ⟨hc, hz, -, bell⟩ := H.even_leg hB hb on
  --> hc : length_lift (length_route b 1) k 1 < strip_heights
  --> hz : 2⁻¹ * |z.im| ≤ strip_height (length_lift (length_route b 1) k 1)
  --> bell : ∀ (neutral : Prop) (V : ℝ), Feels (fun n r => joint (evenEnds (z • ofSpace ↑n)) (ofDipole ((r, r) + B))) neutral V (length_bell_mean (length_route b 1) k j V)
  have t₀ := one_pos.trans_le hb.one_le
  --> t₀ : 0 < t
  refine
    have wide := ?_
    iteInduction (motive := fun M => Feels _ _ _ (M / t ^ 3)) (fun h =>
        min_rec' (fun M => Feels _ _ _ (M / t ^ 3)) (by simpa [hb.last h] using bell ..) wide)
      fun _ => wide
  --> ⊢ Feels … True … ((if j = 0 then length_point_norm (length_lift (length_route b 1) k 1) (length_span (length_route b 1) k) else length_norm (length_lift (length_route b 1) k 1)) / √(1.6 * (√π * length_width b) ^ 3) / t ^ 3)
  rw [div_div, ← sqrt_sq (pow_pos t₀ 3).le, ← sqrt_mul' _ (sq_nonneg _),
    show _ * (t ^ 3) ^ 2 = 1.6 * (√π * (length_width b * t ^ 2)) ^ 3 by ring]
  --> ⊢ Feels … True … (… / √(1.6 * (√π * (length_width b * t ^ 2)) ^ 3))
  refine .of_normLe (by positivity) fun n K a ha hi hK zero => ?_
  --> n : Dir;  K : Space → ℂ;  a : ℝ;  ha : a > 0;  hi : Integrable K volume;  hK : NormLe volume K a
  --> zero : ∫ (r : Space), K r = 0  ⊢ ‖∫ (r : Space), K r * …‖ ≤ a * if j = 0 then … else …
  have low := (norm_im_evenEnds z n).imp (·.trans_le hz) (·.trans_le hz)
  --> low : ‖(evenEnds (z • ofSpace ↑n)).1.im‖ ≤ strip_height (length_lift (length_route b 1) k 1) ∧ ‖(evenEnds (z • ofSpace ↑n)).2.im‖ ≤ strip_height (length_lift (length_route b 1) k 1)
  split_ifs with h
  --> h : j = 0
  --> ⊢ ‖∫ (r : Space), K r * joint (evenEnds (z • ofSpace ↑n)) (ofDipole ((r, r) + B))‖ ≤ a * length_point_norm (length_lift (length_route b 1) k 1) (length_span (length_route b 1) k)
  · simp only [hB.2 h, add_zero]
    --> ⊢ ‖∫ (r : Space), K r * joint (evenEnds (z • ofSpace ↑n)) (ofDipole (r, r))‖ ≤ …
    exact H.strips.norm_integral_point_le ⟨hc, low.1⟩ ⟨hc, low.2⟩
      (by simpa [Reaches, re_sharedEnds, Dir.norm_smul] using on.re_mem.1) hi hK ha zero
  --> h : ¬j = 0
  --> ⊢ ‖∫ (r : Space), K r * joint (evenEnds (z • ofSpace ↑n)) (ofDipole ((r, r) + B))‖ ≤ a * length_norm (length_lift (length_route b 1) k 1)
  · exact (H.strips.outerNormLe_joint hc low B).elim
      fun _ h => norm_integral_neutral_le h hi hK zero

/-- **The neutral charge**: at a point if `B` is one, and otherwise between two points. -/
theorem ruleErrorLe_neutral (neutral : length_part b = 3) (p q : Space) :
    RuleErrorLe (axisMean (fun x => gaussianPotential 1 σ B x (ofSpace p) -
        (min j 1 : ℕ) * gaussianPotential 1 σ B x (ofSpace q)) ·)
      (length_piece 3 b j * (‖p - q‖ ^ min j 1 / t ^ 5)) := by
  have pos := ((H.bands b hb.lt).2.2.resolve_left (by omega)).2
  --> pos : 0 < length_width b
  obtain ⟨_, _⟩ := And.intro (H.differentiable_potential hb.pos 1 B) (one_pos.trans_le hb.one_le)
  --> left✝ : Differentiable ℂ fun p => gaussianPotential 1 σ B p.1 p.2;  right✝ : 0 < t
  refine H.ruleErrorLe_axisMean (H.route_lt hb) (by simp) (by fun_prop) (by positivity)
    fun k z w on hw => ?_
  --> k : ℕ;  z : ℂ;  w : ℝ;  on : OnLeg (length_route b 1) k z;  hw : TipsLe z w
  --> ⊢ ‖axisMean … z‖ ≤ chargeModulus 3 (length_lift (length_route b 1) k 1) z w * (|length_felt 3 b j k| * (‖p - q‖ ^ min j 1 / t ^ 5))
  obtain ⟨hc, hz, reach, -⟩ := H.even_leg hB hb on
  --> hc : length_lift (length_route b 1) k 1 < strip_heights
  --> hz : 2⁻¹ * |z.im| ≤ strip_height (length_lift (length_route b 1) k 1)
  --> reach : length_part b ≠ 1 → 2⁻¹ * |z.im| ≤ length_blur (length_route b 1) k (length_width b) * σ
  obtain ⟨m, mean, le⟩ := H.feels_neutral hB hb pos on
  --> m : Dir → ℝ;  mean : AxisMeanLe m (length_neutral_mean b j k / t ^ 3)
  --> le : ∀ (n : Dir) (K : Space → ℂ) (a : ℝ), Continuous K → Spreads (fun x => ‖K x‖) a (1.6 * (√π * (length_width b * t ^ 2)) ^ 3) → (True → ∫ (r : Space), K r = 0) → ‖∫ (r : Space), K r * (fun n r => joint (evenEnds (z • ofSpace ↑n)) (ofDipole ((r, r) + B))) n r‖ ≤ a * m n
  set v := length_blur (length_route b 1) k (length_width b)
  let c := (if j = 0 then 0.71 / length_width b else 2 / length_width b ^ 2) / t ^ 2
  have slope : SlopeSpreads (fun x =>
        complexGaussian σ (x - ofSpace p) - (min j 1 : ℕ) * complexGaussian σ (x - ofSpace q))
      (v * σ) (‖p - q‖ ^ min j 1 * (c * length_steepness v))
      (1.6 * (√π * (length_width b * t ^ 2)) ^ 3) := by
    obtain _ | j := j
    --> hB : InClass 0 B;  mean : AxisMeanLe m (length_neutral_mean b 0 k / t ^ 3)
    --> ⊢ SlopeSpreads (fun x => complexGaussian σ (x - ofSpace p) - ↑(min 0 1) * complexGaussian σ (x - ofSpace q)) (v * σ) (‖p - q‖ ^ min 0 1 * (c * length_steepness v)) …
    · simpa using slopeSpreads_complexGaussian (c := c) hb.pos ⟨by positivity, hb.le⟩ p
        (by grw [← hb.le, ← div_div]; /-> ⊢ 0.71 / length_width b / t ^ 2 ≤ c -/ rfl)
    --> hB : InClass (j + 1) B;  mean : AxisMeanLe m (length_neutral_mean b (j + 1) k / t ^ 3)
    --> ⊢ SlopeSpreads (fun x => complexGaussian σ (x - ofSpace p) - ↑(min (j + 1) 1) * complexGaussian σ (x - ofSpace q)) (v * σ) (‖p - q‖ ^ min (j + 1) 1 * (c * length_steepness v)) …
    · simpa using slopeSpreads_difference (c := c) hb.pos ⟨by positivity, hb.le⟩ p q (by
        --> ⊢ 2 / σ ^ 2 ≤ c
        grw [← hb.le, mul_pow, ← le_self_pow₀ (one_le_pow₀ (n := 2) hb.one_le) two_ne_zero,
          ← div_div]
        --> ⊢ 2 / length_width b ^ 2 / t ^ 2 ≤ c
        rfl)
  have a₀ : 0 ≤ ‖p - q‖ ^ min j 1 * (c * length_steepness v) := by
    unfold length_steepness; /-> ⊢ 0 ≤ ‖p - q‖ ^ min j 1 * (c * ((2.02 + 3.2 * v ^ 2) * rexp (v ^ 2))) -/ positivity
  refine (((mean.const_mul a₀).mono ?_).const_mul hw.modulus_nonneg).norm_le fun n => ?_
  --> ⊢ ‖p - q‖ ^ min j 1 * (c * length_steepness v) * (length_neutral_mean b j k / t ^ 3) ≤ |length_felt 3 b j k| * (‖p - q‖ ^ min j 1 / t ^ 5)
  · grw [← le_abs_self, show length_felt 3 b j k = length_steepness v * ite .. * _ from rfl]
    --> ⊢ … ≤ (length_steepness v * if j = 0 then 0.71 / length_width b else 2 / length_width b ^ 2) * length_neutral_mean b j k * (‖p - q‖ ^ min j 1 / t ^ 5)
    exact le_of_eq (by unfold c; /-> ⊢ ‖p - q‖ ^ min j 1 * ((if j = 0 then 0.71 / length_width b else 2 / length_width b ^ 2) / t ^ 2 * length_steepness v) * (length_neutral_mean b j k / t ^ 3) = … -/ ring)
  -- The charge feels only differences, whose kernels are neutral.
  --> n : Dir  ⊢ ‖… (z • ofSpace ↑n)‖ ≤ … * (‖p - q‖ ^ min j 1 * (c * length_steepness v) * m n)
  obtain ⟨_, -, bdd⟩ := exists_norm_smoothedJoint_le hb.pos B
  --> w✝ : ComplexEnds × ComplexPoint → ℝ
  --> bdd : ∀ (A : ComplexEnds) (p : ComplexPoint) (t : Space), ‖smoothedJoint σ B A (ofSpace t - p)‖ ≤ w✝ (A, p)
  have := (differentiable_smoothedJoint hb.pos B).continuous
  --> this : Continuous fun x => smoothedJoint σ B x.1 x.2
  simp only [gaussianPotential]
  --> ⊢ ‖(onCharge 1 (z • ofSpace ↑n) fun z_1 => smoothedJoint σ B (evenEnds (z • ofSpace ↑n)) (z_1 - ofSpace p)) - ↑(min j 1) * onCharge 1 (z • ofSpace ↑n) fun z_1 => smoothedJoint σ B (evenEnds (z • ofSpace ↑n)) (z_1 - ofSpace q)‖ ≤ …
  rw [H.onCharge_sub_mul _ (by fun_prop) (bdd _ _) (by fun_prop) (bdd _ _)]
  --> ⊢ ‖onCharge 1 (z • ofSpace ↑n) fun p_1 => smoothedJoint σ B (evenEnds (z • ofSpace ↑n)) (p_1 - ofSpace p) - ↑(min j 1) * smoothedJoint σ B (evenEnds (z • ofSpace ↑n)) (p_1 - ofSpace q)‖ ≤ …
  refine H.norm_onCharge_le_moment n hc hz hw (by fun_prop)
    (fun _ => norm_sub_le_of_le (bdd ..) (norm_mul_le_of_le le_rfl (bdd ..))) (mul_nonneg a₀ ?_)
    fun x y hx => ?_
  --> ⊢ 0 ≤ m n
  · simpa using le n 0 1 continuous_const ⟨by positivity, ⟨0, by simp⟩, by simp⟩
  --> x : ComplexPoint;  y : Space;  hx : ‖x.im‖ ≤ 2⁻¹ * |z.im|
  --> ⊢ ‖smoothedJoint σ B (evenEnds (z • ofSpace ↑n)) (x - ofSpace p) - ↑(min j 1) * smoothedJoint σ B (evenEnds (z • ofSpace ↑n)) (x - ofSpace q) - (smoothedJoint σ B (evenEnds (z • ofSpace ↑n)) (ofSpace y - ofSpace p) - ↑(min j 1) * smoothedJoint σ B (evenEnds (z • ofSpace ↑n)) (ofSpace y - ofSpace q))‖ ≤ (‖x.re - y‖ + ‖x.im‖) * …
  have linear {f : ComplexPoint → Space → ℂ} (h : ∀ x, Integrable (f x)) (o : ℂ) (a b c d) :
      ∫ r, f a r - o * f b r - (f c r - o * f d r) =
        (∫ r, f a r) - o * (∫ r, f b r) - ((∫ r, f c r) - o * ∫ r, f d r) := by
    simp (disch := fun_prop) only [integral_sub, integral_const_mul]
  have key := le n _ _ (by fun_prop) (slope.sub (hx.trans (reach (by omega))) y)
  simp +singlePass only [sub_right_comm _ (ofSpace _) (ofSpace _)] at key
  simp only [sub_mul, mul_assoc] at key ⊢
  --> ⊢ … ≤ (‖x.re - y‖ + ‖x.im‖) * (‖p - q‖ ^ min j 1 * (c * (length_steepness v * m n)))
  rw [linear (isEntireField_complexGaussian hb.pos).integrable,
    linear fun x => (isEntireField_felt hb.pos B).integrable (_, x)] at key
  exact key (by simp [integral_complexGaussian hb.pos])

end LengthChecks

end Jellium.Sharp

end

end Jellium.Upper.Sharp.Lengths.Bands

section Jellium.Upper.Sharp.Lengths.Waves

/-!
# The Gaussian potentials for real lengths

On real dipoles the density matrix is invariant under translations, so the ends may share the length
in any way. Its constant part drops out of the potential, which is thus a Fourier integral of the
correlation.

This connects the bounds of `Bands.lean`, which work in space, with the energy, which is defined in
momentum space. A *shell* consists of the dipoles of one length.

## Main statements

* `shellPotential_eq`: the Fourier integral.
* `ruleErrorLe_shellPotential`: the error of the fine rule, in any band of widths.
-/

open MeasureTheory Real Numerics Jellium.Math Jellium.Kick Jellium.Growth Jellium.Dipoles
open scoped Shortcuts

noncomputable section

namespace Jellium.Sharp

/-- The transform of the correlation, by the position of the first dipole. -/
def correlationWave (A B : Dipole) : Space → ℂ :=
  kernelOf fun r => correlation dataPhase ((r, r) + A) B

/-- The product of the transforms of the correlation and the charge, by the axis and the wave
vector. -/
def chargeWave (B : Dipole) (d : ℝ) (p : Dir × Space) : ℂ :=
  correlationWave (centred (d • p.1)) B p.2 * dataMove.charge (d • p.1) p.2

/-- The potential of a shell at a real point. -/
def shellPotential (σ : ℝ) (B : Dipole) (d : ℝ) (p : Space) : ℂ :=
  axisMean (gaussianPotential 1 σ B · (ofSpace p)) d

variable {σ t : ℝ} {b j : ℕ} (A B : Dipole) (a p : Space)

theorem isCorrelation_data : IsCorrelation (correlation dataPhase) :=
  isCorrelation_correlation isPhase_dataPhase

theorem isBdd_correlationWave :
    IsBdd fun p : (Dipole × Dipole) × Space => correlationWave p.1.1 p.1.2 p.2 :=
  (IsBdd.const _).mul isCorrelation_data.family.isBdd_hat

@[fun_prop] theorem measurable_chargeWave :
    Measurable fun p : Dipole × ℝ × Dir × Space => chargeWave p.1 p.2.1 p.2.2 :=
  .mul (isBdd_correlationWave.measurable.comp
      (f := fun p : Dipole × ℝ × Dir × Space => ((centred (p.2.1 • p.2.2.1), p.1), p.2.2.2))
      (by unfold centred; /-> ⊢ Measurable fun p => (((2⁻¹ • p.2.1 • ↑p.2.2.1, -(2⁻¹ • p.2.1 • ↑p.2.2.1)), p.1), p.2.2.2) -/ fun_prop))
    (Continuous.measurable (by fun_prop))

theorem smoothedJoint_translate :
    smoothedJoint σ B (ofDipole ((a, a) + A)) (ofSpace (a + p)) =
      smoothedJoint σ B (ofDipole A) (ofSpace p) := by
  rw [smoothedJoint, ← integral_add_left_eq_self _ a]
  --> ⊢ ∫ (x : Space), complexGaussian σ (ofSpace (a + p) - ofSpace (a + x)) * joint (ofDipole ((a, a) + A)) (ofDipole ((a + x, a + x) + B)) ∂volume = …
  simp only [smoothedJoint, ← ofSpace_sub, add_sub_add_left_eq_sub, joint_ofDipole,
    ← Prod.mk_add_mk, add_assoc, isCorrelation_data.translate, coherence_translate]

/-- The smoothed density matrix, as a Fourier integral. -/
theorem smoothedJoint_ofDipole (hσ : 0 < σ) :
    smoothedJoint σ B (ofDipole A) (ofSpace p) -
        2 * (coherence dataPhase A * coherence dataPhase B) =
      ∫ q, gaussian (σ ^ 2 / 4) q * correlationWave A B q * fourierWave q p := by
  have e := integral_gaussian_mul_hat (a := σ ^ 2 / 4) (by positivity)
    ((isCorrelation_data.family.integrable (A, B)).comp_sub_right p)
  --> e : ∫ (k : Space), ↑(gaussian (σ ^ 2 / 4) k) * hat (fun t => correlation dataPhase ((t - p, t - p) + (A, B).1) (A, B).2) k = ↑(gaussianMass (σ ^ 2 / 4)) * ∫ (x : Space), ↑(gaussian (4 * (σ ^ 2 / 4))⁻¹ x) * correlation dataPhase ((x - p, x - p) + (A, B).1) (A, B).2
  have moved (f : Space → ℂ) (q) : hat f q * fourierWave q p = hat (fun r => f (r - p)) q := by
    rw [hat, hat, ← integral_mul_const, eq_comm, ← integral_add_right_eq_self _ p]
    --> ⊢ ∫ (x : Space), fourierWave q (x + p) * f (x + p - p) ∂volume = ∫ (a : Space), fourierWave q a * f a * fourierWave q p
    simp only [fourierWave_add, add_sub_cancel_right, mul_right_comm]
  simp only [correlationWave, kernelOf, mul_assoc, moved, mul_left_comm (gaussian _ _ : ℂ),
    integral_const_mul]
  --> ⊢ … = ↑((2 * π) ^ 3)⁻¹ * ∫ (a : Space), ↑(gaussian (σ ^ 2 / 4) a) * hat (fun r => correlation dataPhase ((r - p, r - p) + A) B) a
  rw [e, smoothedJoint_sub hσ, ← integral_sub_left_eq_self _ volume p, ← integral_const_mul,
    ← integral_const_mul]
  --> ⊢ ∫ (x : Space), complexGaussian σ (ofSpace p - ofSpace (p - x)) * (joint (ofDipole A) (ofDipole ((p - x, p - x) + B)) - …) = ∫ (a : Space), ↑((2 * π) ^ 3)⁻¹ * (↑(gaussianMass (σ ^ 2 / 4)) * (↑(gaussian (4 * (σ ^ 2 / 4))⁻¹ a) * correlation dataPhase ((a - p, a - p) + (A, B).1) (A, B).2))
  refine integral_congr_ae (.of_forall fun r => ?_)
  --> r : Space  ⊢ (fun x => …) r = (fun a => …) r
  simp only [← ofSpace_sub, sub_sub_cancel, complexGaussian_ofSpace, joint_ofDipole,
    coherence_translate, add_sub_cancel_right, ← isCorrelation_data.shift, neg_sub]
  --> ⊢ ↑(unitGaussian σ r) * correlation dataPhase ((r - p, r - p) + A) B = ↑((2 * π) ^ 3)⁻¹ * (↑(gaussianMass (σ ^ 2 / 4)) * (↑(gaussian (4 * (σ ^ 2 / 4))⁻¹ r) * correlation dataPhase ((r - p, r - p) + A) B))
  simp only [← mul_assoc]
  --> ⊢ … = ↑((2 * π) ^ 3)⁻¹ * ↑(gaussianMass (σ ^ 2 / 4)) * ↑(gaussian (4 * (σ ^ 2 / 4))⁻¹ r) * …
  congr 1
  --> ⊢ ↑(unitGaussian σ r) = ↑((2 * π) ^ 3)⁻¹ * ↑(gaussianMass (σ ^ 2 / 4)) * ↑(gaussian (4 * (σ ^ 2 / 4))⁻¹ r)
  norm_cast
  --> ⊢ unitGaussian σ r = ((2 * π) ^ 3)⁻¹ * gaussianMass (σ ^ 2 / 4) * gaussian (4 * (σ ^ 2 / 4))⁻¹ r
  obtain ⟨s, hs, e⟩ : ∃ s > 0, π = s ^ 2 := ⟨√π, by positivity, (sq_sqrt pi_pos.le).symm⟩
  rw [unitGaussian, gaussianMass, mul_div_cancel₀ _ four_ne_zero, e,
    show _ / (σ ^ 2 / 4) = (2 * s / σ) ^ 2 by field, sqrt_sq hs.le, sqrt_sq (by positivity)]
  --> ⊢ gaussian (σ ^ 2)⁻¹ r / (s * σ) ^ 3 = ((2 * s ^ 2) ^ 3)⁻¹ * (2 * s / σ) ^ 3 * gaussian (σ ^ 2)⁻¹ r
  field

namespace LengthChecks

variable (H : LengthChecks)
include H

theorem norm_charge_le (d : ℝ) (n : Dir) (q : Space) :
    ‖dataMove.charge (d • n) q‖ ≤ atLength (wholeTaper 0) d := by
  grw [← onCharge_fourierWave, ofSpace_smul,
    H.norm_onCharge_le n H.strips.heights.1 (by simpa using (H.strips.atHeight_ofSpace 0).2)
      (tipsLe_ofReal d) fun _ _ => (norm_fourierWave ..).le,
    mul_one, H.chargeModulus_le_whole d (by simp)]

variable (hσ : 0 < σ)
include hσ

/-- Under a Gaussian, the Fourier integral is at most a multiple of the modulus of the charge. -/
theorem exists_chargeWave_le :
    ∃ C, ∀ d, Integrable (fun x => gaussian (σ ^ 2 / 4) x.2 * chargeWave B d x) ((𝕊).prod volume) ∧
      ∫ x, ‖gaussian (σ ^ 2 / 4) x.2 * chargeWave B d x‖ ∂(𝕊).prod volume ≤
        atLength (wholeTaper 0) d * C := by
  obtain ⟨-, C, hC⟩ := isBdd_correlationWave
  --> C : ℝ;  hC : ∀ (x : (Dipole × Dipole) × Space), ‖correlationWave x.1.1 x.1.2 x.2‖ ≤ C
  have hi := ((integrable_gaussian (a := σ ^ 2 / 4) (by positivity)).ofReal (𝕜 := ℂ)).comp_snd 𝕊
  --> hi : Integrable (fun x => ↑(gaussian (σ ^ 2 / 4) x.2)) (𝕊.prod volume)
  have le (d x) : ‖chargeWave B d x‖ ≤ _ := norm_mul_le_of_le (hC ((_, _), _)) (H.norm_charge_le ..)
  --> le : ∀ (d : ℝ) (x : Dir × Space), ‖chargeWave B d x‖ ≤ C * atLength (wholeTaper 0) d
  have all (d) := hi.mul_bdd (Measurable.aestronglyMeasurable (by fun_prop)) (.of_forall (le d))
  --> all : ∀ (d : ℝ), Integrable (fun x => ↑(gaussian (σ ^ 2 / 4) x.2) * chargeWave B d x) (𝕊.prod volume)
  exact ⟨_, fun d => ⟨all d, (integral_mono (all d).norm (hi.norm.mul_const _)
    fun x => norm_mul_le_of_le le_rfl (le d x)).trans_eq
    ((integral_mul_const ..).trans (mul_rotate' ..).symm)⟩⟩

/-- **The potential of a shell**, as a Fourier integral. -/
theorem shellPotential_eq (d : ℝ) :
    shellPotential σ B d p =
      ∫ x, gaussian (σ ^ 2 / 4) x.2 * chargeWave B d x * fourierWave (-x.2) p ∂(𝕊).prod volume := by
  obtain ⟨⟨_, hi⟩, _, -, bdd⟩ :=
    And.intro (H.exists_chargeWave_le B hσ) (exists_norm_smoothedJoint_le hσ B)
  --> hi : ∀ (d : ℝ), Integrable (fun x => ↑(gaussian (σ ^ 2 / 4) x.2) * chargeWave B d x) (𝕊.prod volume) ∧ ∫ (x : Dir × Space), ‖↑(gaussian (σ ^ 2 / 4) x.2) * chargeWave B d x‖ ∂𝕊.prod volume ≤ atLength (wholeTaper 0) d * w✝¹
  --> w✝ : ComplexEnds × ComplexPoint → ℝ
  --> bdd : ∀ (A : ComplexEnds) (p : ComplexPoint) (t : Space), ‖smoothedJoint σ B A (ofSpace t - p)‖ ≤ w✝ (A, p)
  have := (differentiable_smoothedJoint hσ B).continuous
  --> this : Continuous fun x => smoothedJoint σ B x.1 x.2
  rw [integral_prod _ ((hi d).1.mul_bdd
    (by unfold fourierWave; fun_prop) (.of_forall fun _ => (norm_fourierWave ..).le))]
  --> ⊢ shellPotential σ B d p = ∫ (x : Dir), ∫ (y : Space), ↑(gaussian (σ ^ 2 / 4) (x, y).2) * chargeWave B d (x, y) * fourierWave (-(x, y).2) p ∂𝕊
  refine integral_congr_ae (.of_forall fun n => ?_)
  --> n : Dir
  --> ⊢ (fun n => (fun x => gaussianPotential 1 σ B x (ofSpace p)) (↑d • ofSpace ↑n)) n = (fun x => …) n
  obtain ⟨hm, _, le⟩ := isBdd_correlationWave
  --> hi : ∀ (d : ℝ), … ∧ … ≤ atLength (wholeTaper 0) d * w✝²
  --> bdd : ∀ (A : ComplexEnds) (p : ComplexPoint) (t : Space), ‖smoothedJoint σ B A (ofSpace t - p)‖ ≤ w✝¹ (A, p)
  --> hm : Measurable fun p => correlationWave p.1.1 p.1.2 p.2
  --> le : ∀ (x : (Dipole × Dipole) × Space), ‖correlationWave x.1.1 x.1.2 x.2‖ ≤ w✝
  simp only [gaussianPotential, ← ofSpace_smul, evenEnds_ofSpace, chargeWave]
  --> ⊢ (onCharge 1 (ofSpace (d • ↑n)) fun z => smoothedJoint σ B (ofDipole (centred (d • ↑n))) (z - ofSpace p)) = ∫ (y : Space), ↑(gaussian (σ ^ 2 / 4) y) * (correlationWave (centred (d • ↑n)) B y * dataMove.charge (d • ↑n) y) * fourierWave (-y) p
  generalize centred _ = A
  -- The charge is neutral, so we may subtract the constant part.
  --> A : Dipole
  --> ⊢ (onCharge 1 (ofSpace (d • ↑n)) fun z => smoothedJoint σ B (ofDipole A) (z - ofSpace p)) = ∫ (y : Space), ↑(gaussian (σ ^ 2 / 4) y) * (correlationWave A B y * dataMove.charge (d • ↑n) y) * fourierWave (-y) p
  rw [← H.onCharge_sub (2 * (coherence dataPhase A * coherence dataPhase B))
      (by fun_prop) (bdd _ _),
    H.onCharge_waves
      (g := fun q => gaussian (σ ^ 2 / 4) q * correlationWave A B q * fourierWave (-q) p) _
      (((integrable_gaussian (by positivity)).ofReal.mul_bdd
        (hm.comp (measurable_prodMk_left (x := (A, B)))).aestronglyMeasurable
        (.of_forall fun _ => le _)).mul_bdd
        (by unfold fourierWave; fun_prop) (.of_forall fun _ => (norm_fourierWave ..).le))
      measurable_id' fun t => ?_]
  --> ⊢ ∫ (x : Space), ↑(gaussian (σ ^ 2 / 4) x) * correlationWave A B x * fourierWave (-x) p * dataMove.charge (d • ↑n) x = …
  · congr! 2; /-> ⊢ ↑(gaussian (σ ^ 2 / 4) x✝) * correlationWave A B x✝ * fourierWave (-x✝) p * dataMove.charge (d • ↑n) x✝ = ↑(gaussian (σ ^ 2 / 4) x✝) * (correlationWave A B x✝ * dataMove.charge (d • ↑n) x✝) * fourierWave (-x✝) p -/ ring
  --> t : Space
  --> ⊢ smoothedJoint σ B (ofDipole A) (ofSpace t - ofSpace p) - 2 * (coherence dataPhase A * coherence dataPhase B) = ∫ (x : Space), ↑(gaussian (σ ^ 2 / 4) x) * correlationWave A B x * fourierWave (-x) p * fourierWave x t
  · rw [← ofSpace_sub, smoothedJoint_ofDipole _ _ _ hσ]
    --> ⊢ ∫ (q : Space), ↑(gaussian (σ ^ 2 / 4) q) * correlationWave A B q * fourierWave q (t - p) = …
    simp only [sub_eq_neg_add, fourierWave_add, fourierWave_neg, mul_assoc]

/-- The tips may be taken with any share. -/
theorem shellPotential_split (s d : ℝ) :
    shellPotential σ B d p = axisMean (gaussianPotential 0 σ B · (ofSpace p)) d +
      axisMean (tipPotential s σ B · (ofSpace p)) d := by
  obtain ⟨_, _⟩ := And.intro (differentiable_smoothedJoint hσ B).continuous
    (H.differentiable_potential hσ 0 B).continuous
  --> left✝ : Continuous fun x => smoothedJoint σ B x.1 x.2
  --> right✝ : Continuous fun p => gaussianPotential 0 σ B p.1 p.2
  let tip (x : ComplexPoint) :=
    dataMove.complexKernel x * smoothedJoint σ B (evenEnds x) ((evenEnds x).2 - ofSpace p)
  have hc : Continuous tip := by
    have := H.move.low.differentiable_complexKernel.continuous
    --> this : Continuous dataMove.complexKernel
    simp only [tip, sharedEnds]; /-> ⊢ Continuous fun x => dataMove.complexKernel x * smoothedJoint σ B (↑2⁻¹ • x, (↑2⁻¹ - 1) • x) ((↑2⁻¹ - 1) • x - ofSpace p) -/ fun_prop
  have whole := (H.differentiable_potential hσ 1 B).continuous
  --> whole : Continuous fun p => gaussianPotential 1 σ B p.1 p.2
  have e (v : Space) : tipPotential s σ B (ofSpace v) (ofSpace p) =
      gaussianPotential 1 σ B (ofSpace v) (ofSpace p) -
        gaussianPotential 0 σ B (ofSpace v) (ofSpace p) +
        (tip (ofSpace (-v)) - tip (ofSpace v)) := by
    have same (a : ℝ) {x y q x' y' q'} (e : a • v + x' = x ∧ a • v + y' = y ∧ a • v + q' = q) :
        smoothedJoint σ B (ofSpace x, ofSpace y) (ofSpace q) =
          smoothedJoint σ B (ofSpace x', ofSpace y') (ofSpace q') := by
      obtain ⟨rfl, rfl, rfl⟩ := e; /-> ⊢ smoothedJoint σ B (ofSpace (a • v + x'), ofSpace (a • v + y')) (ofSpace (a • v + q')) = … -/ exact smoothedJoint_translate (x', y') ..
    simp only [tipPotential, gaussianPotential, onCharge, tip, sharedEnds_ofSpace, ofDipole,
      ← ofSpace_sub, Prod.swap, Move.complexKernel_ofSpace, dataMove.kernel_neg, zero_mul, one_mul,
      add_sub_add_left_eq_sub, sub_zero, add_add_sub_cancel]
    refine congrArg₂ (_ * · + _ * ·) (same (s - 2⁻¹) ?_) (same (s - 2⁻¹) ?_) <;>
      and_intros <;> module
  -- Reversing the axis doesn't change the mean of the second tip.
  simp only [shellPotential, axisMean, ← ofSpace_smul, e, ← neg_smul]
  --> ⊢ ∫ (n : Dir), gaussianPotential 1 σ B (ofSpace (d • ↑n)) (ofSpace p) ∂𝕊 = ∫ (n : Dir), gaussianPotential 0 σ B (ofSpace (d • ↑n)) (ofSpace p) ∂𝕊 + ∫ (n : Dir), gaussianPotential 1 σ B (ofSpace (d • ↑n)) (ofSpace p) - gaussianPotential 0 σ B (ofSpace (d • ↑n)) (ofSpace p) + (tip (ofSpace (-d • ↑n)) - tip (ofSpace (d • ↑n))) ∂𝕊
  rw [integral_add integrable_dir integrable_dir, integral_sub integrable_dir integrable_dir,
    integral_sub integrable_dir integrable_dir, integral_dir_neg_smul (tip <| ofSpace ·)]
  --> ⊢ … = … + (∫ (a : Dir), gaussianPotential 1 σ B (ofSpace (d • ↑a)) (ofSpace p) ∂𝕊 - ∫ (a : Dir), gaussianPotential 0 σ B (ofSpace (d • ↑a)) (ofSpace p) ∂𝕊 + (∫ (n : Dir), tip (ofSpace (d • ↑n)) ∂𝕊 - ∫ (a : Dir), tip (ofSpace (d • ↑a)) ∂𝕊))
  ring

omit hσ in
/-- **The rule for the potential of one Gaussian**, or for its differences if both charges are
neutral. -/
theorem ruleErrorLe_shellPotential {B : Dipole} (hB : InClass j B) (hb : InBand b σ t)
    (p q : Space) :
    letI o := length_part b / 3 * min j 1
    RuleErrorLe (fun d => shellPotential σ B d p - o * shellPotential σ B d q)
      (‖p - q‖ ^ o * (length_band b j / t ^ 5)) := by
  have pos := one_pos.trans_le hb.one_le
  --> pos : 0 < t
  have one (h : length_part b ≠ 3) := hb.last (by grind [H.widths.2.1, hb.lt])
  --> one : length_part b ≠ 3 → t = 1
  refine .mono ?_ (mul_le_mul_of_nonneg_left
    (div_le_div_of_nonneg_right (le_abs_self _) (by positivity)) (by positivity))
  --> ⊢ RuleErrorLe … (… * ((length_piece (length_part b) b j + if length_part b = 1 then length_piece 0 b j else 0) / t ^ 5))
  obtain ⟨e, -⟩ | ⟨e | e, -⟩ := (H.bands b hb.lt).2.2
  --> e : length_part b = 1
  · simpa [e, one (by omega), ← H.shellPotential_split B p hb.pos] using
      (H.ruleErrorLe_cloud hB hb p).add (H.ruleErrorLe_tips hB hb e p)
  --> e : length_part b = 2
  · simpa [e, one (by omega), shellPotential] using H.ruleErrorLe_whole hB hb e p
  --> e : length_part b = 3
  have := (H.differentiable_potential hb.pos 1 B).continuous
  --> this : Continuous fun p => gaussianPotential 1 σ B p.1 p.2
  refine ((H.ruleErrorLe_neutral hB hb e p q).congr fun d => ?_).mono (le_of_eq (by simp [e]; /-> ⊢ length_piece 3 b j * (‖p - q‖ ^ min j 1 / t ^ 5) = ‖p - q‖ ^ min j 1 * (length_piece 3 b j / t ^ 5) -/ ring))
  --> d : ℝ
  --> ⊢ axisMean (fun x => gaussianPotential 1 σ B x (ofSpace p) - ↑(min j 1) * gaussianPotential 1 σ B x (ofSpace q)) ↑d = …
  rw [axisMean, integral_sub integrable_dir integrable_dir]
  --> ⊢ ∫ (a : Dir), gaussianPotential 1 σ B (↑d • ofSpace ↑a) (ofSpace p) ∂𝕊 - ∫ (a : Dir), ↑(min j 1) * gaussianPotential 1 σ B (↑d • ofSpace ↑a) (ofSpace q) ∂𝕊 = …
  simp [e, shellPotential, axisMean, integral_const_mul]

end LengthChecks

end Jellium.Sharp

end

end Jellium.Upper.Sharp.Lengths.Waves

section Jellium.Upper.Sharp.Lengths.Main

/-!
# The rule for both lengths

We integrate the rule for one Gaussian against the other charge, over all widths, and over the other
axis. By symmetry, the same bound serves for the second length.

## This folder

The energy of the move is an integral over the lengths of one or two dipoles. We replace each by the
finite *fine rule*, which is the first step of appendix E of the paper.

* `Rule` bounds its error by the integrand at complex lengths.
* `Kernel`, `Moduli` and `Charges` bound the charge of a complex dipole.
* `Spread`, `Gaps`, `Crude`, `Response` and `Felt` bound the density matrix, smoothed by a Gaussian.
* `Bands` and `Waves` combine these for one Gaussian of the Coulomb potential.

The result is `LengthChecks.movedEnergy_le`.
-/

open MeasureTheory Real Finset Numerics Jellium.Math Jellium.Kick Jellium.Growth Jellium.Dipoles
open scoped Shortcuts

noncomputable section

namespace Jellium.Sharp

/-- **The Coulomb potential is a mixture of Gaussians.** -/
theorem integral_scales {X : Dir × Space → ℂ} (hm : Measurable X)
    (hi : Integrable (fun x => coulombHat x.2 * X x) ((𝕊).prod volume)) :
    letI F (σ : ℝ) := (2 * π * σ : ℝ) * ∫ x, gaussian (σ ^ 2 / 4) x.2 * X x ∂(𝕊).prod volume
    IntegrableOn F (.Ioi 0) ∧ ∫ σ in .Ioi 0, F σ = ∫ x, coulombHat x.2 * X x ∂(𝕊).prod volume ∧
    ∫ σ in .Ioi 0, ‖F σ‖ ≤ ∫ x, ‖coulombHat x.2 * X x‖ ∂(𝕊).prod volume ∧
    Integrable (fun p : ℝ × _ => (2 * π * p.1 * gaussian (p.1 ^ 2 / 4) p.2.2 : ℝ) * X p.2)
      ((volume.restrict (.Ioi 0)).prod ((𝕊).prod volume)) := by
  let G (σ : ℝ) (x : Dir × Space) := (2 * π * σ * gaussian (σ ^ 2 / 4) x.2 : ℝ) * X x
  have each : ∀ᵐ x ∂(𝕊).prod volume,
      IntegrableOn (G · x) (.Ioi 0) ∧ ∫ σ in .Ioi 0, G σ x = coulombHat x.2 * X x ∧
      ∫ σ in .Ioi 0, ‖G σ x‖ = ‖coulombHat x.2 * X x‖ := by
    filter_upwards [Measure.quasiMeasurePreserving_snd.ae (volume.ae_ne (0 : Space))] with x hx
    --> x : Dir × Space;  hx : x.2 ≠ 0
    have e : ∫ σ in .Ioi 0, 2 * π * σ * gaussian (σ ^ 2 / 4) x.2 = coulombHat x.2 := by
      have e := integral_mul_cexp_neg_mul_sq (b := (‖x.2‖ ^ 2 / 4 : ℝ))
        (by rw [Complex.ofReal_re]; /-> ⊢ 0 < ‖x.2‖ ^ 2 / 4 -/ positivity)
      --> e : ∫ (r : ℝ) in Set.Ioi 0, ↑r * Complex.exp (-↑(‖x.2‖ ^ 2 / 4) * ↑r ^ 2) = (2 * ↑(‖x.2‖ ^ 2 / 4))⁻¹
      rw [← Complex.ofReal_inj, ← integral_complex_ofReal]
      --> ⊢ ∫ (x_1 : ℝ) in Set.Ioi 0, ↑(2 * π * x_1 * gaussian (x_1 ^ 2 / 4) x.2) = ↑(coulombHat x.2)
      push_cast [gaussian, coulombHat, mul_assoc _ _ (Complex.exp _), integral_const_mul] at e ⊢
      --> e : ∫ (r : ℝ) in Set.Ioi 0, ↑r * Complex.exp (-(↑‖x.2‖ ^ 2 / 4) * ↑r ^ 2) = (2 * (↑‖x.2‖ ^ 2 / 4))⁻¹
      --> ⊢ 2 * ↑π * ∫ (a : ℝ) in Set.Ioi 0, ↑a * Complex.exp (-(↑a ^ 2 / 4) * ↑‖x.2‖ ^ 2) = 4 * ↑π / ↑‖x.2‖ ^ 2
      simp only [neg_mul, div_mul_comm _ 4 (‖x.2‖ ^ 2 : ℂ)] at e ⊢
      --> e : ∫ (r : ℝ) in Set.Ioi 0, ↑r * Complex.exp (-(↑‖x.2‖ ^ 2 / 4 * ↑r ^ 2)) = (2 * (↑‖x.2‖ ^ 2 / 4))⁻¹
      --> ⊢ 2 * ↑π * ∫ (a : ℝ) in Set.Ioi 0, ↑a * Complex.exp (-(↑‖x.2‖ ^ 2 / 4 * ↑a ^ 2)) = 4 * ↑π / ↑‖x.2‖ ^ 2
      linear_combination 2 * π * e
    refine ⟨(Integrable.of_integral_ne_zero
        (e.trans_ne (by unfold coulombHat; positivity))).ofReal.mul_const _,
      by rw [integral_mul_const, integral_complex_ofReal, e], ?_⟩
    --> ⊢ ∫ (σ : ℝ) in Set.Ioi 0, ‖G σ x‖ = ‖↑(coulombHat x.2) * X x‖
    rw [norm_mul, Complex.norm_of_nonneg (coulombHat_nonneg _), ← e, ← integral_mul_const]
    --> ⊢ ∫ (σ : ℝ) in Set.Ioi 0, ‖G σ x‖ = ∫ (a : ℝ) in Set.Ioi 0, 2 * π * a * gaussian (a ^ 2 / 4) x.2 * ‖X x‖
    exact setIntegral_congr_fun measurableSet_Ioi fun σ (_ : 0 < σ) => by
      --> σ : ℝ;  x✝ : 0 < σ  ⊢ ‖G σ x‖ = 2 * π * σ * gaussian (σ ^ 2 / 4) x.2 * ‖X x‖
      rw [norm_mul, Complex.norm_of_nonneg (by unfold gaussian; /-> ⊢ 0 ≤ 2 * π * σ * rexp (-(σ ^ 2 / 4) * ‖x.2‖ ^ 2) -/ positivity)]
  -- Everything is positive, so Fubini's theorem applies.
  have all : Integrable G.uncurry ((volume.restrict (.Ioi 0)).prod ((𝕊).prod volume)) :=
    (integrable_prod_iff' (Measurable.aestronglyMeasurable (by unfold G gaussian; fun_prop))).2
      ⟨each.mono fun _ => (·.1), hi.norm.congr (each.mono fun _ => (·.2.2.symm))⟩
  simp only [← integral_const_mul, ← mul_assoc, ← Complex.ofReal_mul]
  --> ⊢ IntegrableOn (fun σ => ∫ (a : Dir × Space), ↑(2 * π * σ * gaussian (σ ^ 2 / 4) a.2) * X a ∂𝕊.prod volume) (Set.Ioi 0) volume ∧ ∫ (σ : ℝ) in Set.Ioi 0, ∫ (a : Dir × Space), ↑(2 * π * σ * gaussian (σ ^ 2 / 4) a.2) * X a ∂𝕊.prod volume = … ∧ ∫ (σ : ℝ) in Set.Ioi 0, ‖∫ (a : Dir × Space), ↑(2 * π * σ * gaussian (σ ^ 2 / 4) a.2) * X a ∂𝕊.prod volume‖ ≤ … ∧ …
  exact ⟨all.integral_prod_left,
    (integral_integral_swap all).trans (integral_congr_ae (each.mono fun _ => (·.2.1))),
    (integral_mono all.integral_prod_left.norm all.integral_norm_prod_left
      fun _ => norm_integral_le_integral_norm _).trans_eq
      ((integral_integral_swap (f := (‖G · ·‖)) all.norm).trans
        (integral_congr_ae (each.mono fun _ => (·.2.2)))), all⟩

/-- The Coulomb integrals of a family are uniformly bounded, since every mixture of them
converges. -/
theorem exists_integral_coulombHat_le {X : Type} [MeasurableSpace X] {f : X → Space → ℂ}
    (h : IsFamily f) :
    ∃ C, ∀ x, ∫ q, ‖coulombHat q * hat (f x) q‖ ≤ C := by
  by_contra! no
  --> no : ∀ (C : ℝ), ∃ x, C < ∫ (q : Space), ‖↑(coulombHat q) * hat (f x) q‖  ⊢ False
  choose x hx using fun n : ℕ => no (2 ^ n)
  --> x : ℕ → X;  hx : ∀ (n : ℕ), 2 ^ n < ∫ (q : Space), ‖↑(coulombHat q) * hat (f (x n)) q‖
  have sum := integrable_count_iff.1 ((h.comp x).integrable_prod (c := fun n _ => (1 / 2) ^ n)
    (by fun_prop) (integrable_count_iff.2 summable_geometric_two.norm)
    (by simp)).integral_norm_prod_left
  --> sum : Summable fun x_1 => ‖∫ (y : Space), ‖↑(coulombHat (x_1, y).2) * (1 / 2) ^ (x_1, y).1 * hat (f (x (x_1, y).1)) (x_1, y).2‖‖
  obtain ⟨n, hn⟩ := (sum.tendsto_atTop_zero.eventually_lt_const one_pos).exists
  --> n : ℕ
  --> hn : ‖∫ (y : Space), ‖↑(coulombHat (n, y).2) * (1 / 2) ^ (n, y).1 * hat (f (x (n, y).1)) (n, y).2‖‖ < 1
  simp only [mul_right_comm _ (_ ^ n), norm_mul _ (_ ^ n), integral_mul_const] at hn
  --> hn : ‖(∫ (a : Space), ‖↑(coulombHat a) * hat (f (x n)) a‖) * ‖(1 / 2) ^ n‖‖ < 1
  grw [← le_norm_self, ← (hx n).le] at hn
  --> hn : 2 ^ n * ‖(1 / 2) ^ n‖ < 1
  simp at hn

/-- The fine rule that replaces `overLengths`. -/
def overFine (f : ℝ → ℝ) : ℝ := ∑ a ∈ range fine_count, fine_volume a * f (fine_length a)

/-- The error of the rule for one length, by the other. -/
def errorTaper : Taper :=
  ⟨length_far, length_pair_error, fun i => sum_nonneg fun _ _ =>
    mul_nonneg (abs_nonneg _) (mul_nonneg (abs_nonneg _) ((wholeTaper _).nonneg i))⟩

namespace LengthChecks

variable {σ t : ℝ} {b j : ℕ} (H : LengthChecks)
include H

/-! ### From one Gaussian to the Coulomb potential -/

/-- The rule for one Gaussian, against the charge of a second dipole. -/
theorem ruleErrorLe_charges {B : Dipole} (hB : InClass j B) (hj : 1 ≤ j) (hb : InBand b σ t)
    (d' : ℝ) (n : Dir) :
    RuleErrorLe (fun d => ∫ x, gaussian (σ ^ 2 / 4) x.2 *
        (chargeWave B d x * dataMove.charge (d' • n) (-x.2)) ∂(𝕊).prod volume)
      (length_band b j * atLength (wholeTaper (length_part b / 3)) d' / t ^ 5) := by
  obtain ⟨C, hC⟩ := H.exists_chargeWave_le B hb.pos
  --> C : ℝ
  --> hC : ∀ (d : ℝ), Integrable (fun x => ↑(gaussian (σ ^ 2 / 4) x.2) * chargeWave B d x) (𝕊.prod volume) ∧ ∫ (x : Dir × Space), ‖↑(gaussian (σ ^ 2 / 4) x.2) * chargeWave B d x‖ ∂𝕊.prod volume ≤ atLength (wholeTaper 0) d * C
  have hc : Continuous fun p : ℝ × Space => shellPotential σ B p.1 p.2 := by
    have := (H.differentiable_potential hb.pos 1 B).continuous
    --> this : Continuous fun p => gaussianPotential 1 σ B p.1 p.2
    unfold shellPotential axisMean; /-> ⊢ Continuous fun p => ∫ (n : Dir), (fun x => gaussianPotential 1 σ B x (ofSpace p.2)) (↑p.1 • ofSpace ↑n) ∂𝕊 -/ fun_prop
  have bdd (d p) : ‖shellPotential σ B d p‖ ≤ atLength (wholeTaper 0) d * C := by
    grw [H.shellPotential_eq B p hb.pos, norm_integral_le_integral_norm, ← (hC d).2]; /-> ⊢ ∫ (a : Dir × Space), ‖↑(gaussian (σ ^ 2 / 4) a.2) * chargeWave B d a * fourierWave (-a.2) p‖ ∂𝕊.prod volume ≤ ∫ (x : Dir × Space), ‖↑(gaussian (σ ^ 2 / 4) x.2) * chargeWave B d x‖ ∂𝕊.prod volume -/ simp
  have pos : 0 ≤ length_band b j / t ^ 5 := div_nonneg (abs_nonneg _) (by positivity [hb.one_le])
  have ho : length_part b / 3 ≤ 1 := by have := (H.bands b hb.lt).2.2; /-> this : length_part b = 1 ∧ length_even_routes ≤ length_route b 0 ∧ length_route b 0 < length_routes ∧ (0 < length_width b ∨ length_share (length_route b 0) = 0) ∨ (length_part b = 2 ∨ length_part b = 3) ∧ 0 < length_width b -/ omega
  have rule (p) := H.ruleErrorLe_shellPotential hB hb p (evenEnds ((d' : ℂ) • ofSpace n)).1.re
  --> rule : ∀ (p : Space), RuleErrorLe (fun d => shellPotential σ B d p - ↑(length_part b / 3 * min j 1) * shellPotential σ B d (evenEnds (↑d' • ofSpace ↑n)).1.re) (‖p - (evenEnds (↑d' • ofSpace ↑n)).1.re‖ ^ (length_part b / 3 * min j 1) * (length_band b j / t ^ 5))
  rw [min_eq_right hj, mul_one] at rule
  --> rule : ∀ (p : Space), RuleErrorLe (fun d => shellPotential σ B d p - ↑(length_part b / 3) * …) (… ^ (length_part b / 3) * (length_band b j / t ^ 5))
  generalize length_part b / 3 = o at *
  --> o : ℕ;  ho : o ≤ 1
  --> rule : ∀ (p : Space), RuleErrorLe (fun d => shellPotential σ B d p - ↑o * …) (… ^ o * (length_band b j / t ^ 5))
  --> ⊢ RuleErrorLe … (length_band b j * atLength (wholeTaper o) d' / t ^ 5)
  obtain ⟨G, hG, above, total⟩ := H.integralLe_cloudDensity (z := d') n H.strips.heights.1
    (by simpa using (H.strips.atHeight_ofSpace 0).2) ho
  -- Integrate the rule for the potential over the cloud and the tips.
  --> G : Space → ℝ;  hG : Integrable G volume
  --> above : ∀ (t : Space), (fun t => ‖cloudDensity (↑d' • ofSpace ↑n) t‖ * ‖t - (evenEnds (↑d' • ofSpace ↑n)).1.re‖ ^ o) t ≤ G t
  --> total : ∫ (t : Space), G t ≤ atLength (momentTaper o 0) (↑d').re
  have hi := H.isEntireField_cloudDensity.integrable ((d' : ℂ) • ofSpace n)
  --> hi : Integrable (cloudDensity (↑d' • ofSpace ↑n)) volume
  have sup (d p q) :=
    (norm_sub_le_of_le (bdd d p) (norm_mul_le_of_le (le_refl ‖(o : ℂ)‖) (bdd d q)))
  --> sup : ∀ (d : ℝ) (p q : Space), ‖shellPotential σ B d p - ↑o * shellPotential σ B d q‖ ≤ atLength (wholeTaper 0) d * C + ‖↑o‖ * (atLength (wholeTaper 0) d * C)
  have cloud := RuleErrorLe.integral (T := wholeTaper 0)
    (C := C * (1 + ‖(o : ℂ)‖) * ∫ p, ‖cloudDensity ((d' : ℂ) • ofSpace n) p‖)
    (.of_forall fun p => ((rule p).const_mul (cloudDensity _ p)).mono
      ((mul_assoc ..).ge.trans (mul_le_mul_of_nonneg_right (above p) pos))) (hG.mul_const _)
    (((H.isEntireField_cloudDensity.measurable _).comp measurable_snd).fun_mul
      (Continuous.measurable (by fun_prop))) fun d =>
        ⟨hi.mul_bdd (Continuous.aestronglyMeasurable (by fun_prop)) (.of_forall fun _ => sup ..),
          (integral_mono_of_nonneg (.of_forall fun _ => norm_nonneg _) (hi.norm.mul_const _)
            (.of_forall fun _ => norm_mul_le_of_le le_rfl (sup ..))).trans_eq
            (by rw [integral_mul_const]; /-> d : ℝ  ⊢ (∫ (a : Space), ‖cloudDensity (↑d' • ofSpace ↑n) a‖) * (atLength (wholeTaper 0) d * C + ‖↑o‖ * (atLength (wholeTaper 0) d * C)) = atLength (wholeTaper 0) d * (C * (1 + ‖↑o‖) * ∫ (p : Space), ‖cloudDensity (↑d' • ofSpace ↑n) p‖) -/ ring)⟩
  --> cloud : RuleErrorLe (fun d => ∫ (x : Space), cloudDensity (↑d' • ofSpace ↑n) x * (shellPotential σ B d x - ↑o * shellPotential σ B d (evenEnds (↑d' • ofSpace ↑n)).1.re) ∂volume) (∫ (x : Space), G x * (length_band b j / t ^ 5) ∂volume)
  refine ((cloud.add ((((rule (evenEnds ((d' : ℂ) • ofSpace n)).1.re).const_mul
    (mirrorKernel ((d' : ℂ) • ofSpace n))).add
    ((rule (evenEnds ((d' : ℂ) • ofSpace n)).2.re).const_mul
      (dataMove.complexKernel ((d' : ℂ) • ofSpace n)))).const_mul 1)).congr fun d => ?_).mono ?_
  --> d : ℝ  ⊢ (long)
  · refine (H.onCharge_sub (φ := (shellPotential σ B d ·.re)) _ (by fun_prop)
      fun _ => bdd ..).trans ?_
    --> ⊢ (onCharge 1 (↑d' • ofSpace ↑n) fun x => shellPotential σ B d x.re) = …
    simp only [← mul_assoc, ← ofSpace_smul]
    --> ⊢ (onCharge 1 (ofSpace (d' • ↑n)) fun x => shellPotential σ B d x.re) = ∫ (x : Dir × Space), ↑(gaussian (σ ^ 2 / 4) x.2) * chargeWave B d x * dataMove.charge (d' • ↑n) (-x.2) ∂𝕊.prod volume
    exact H.onCharge_waves _ (hC d).1 (by fun_prop) fun p => H.shellPotential_eq B p hb.pos d
  -- These add up to the modulus of the charge, or its first moment.
  --> ⊢ ∫ (x : Space), G x * (length_band b j / t ^ 5) ∂volume + ‖1‖ * (‖mirrorKernel (↑d' • ofSpace ↑n)‖ * (‖(evenEnds (↑d' • ofSpace ↑n)).1.re - (evenEnds (↑d' • ofSpace ↑n)).1.re‖ ^ o * (length_band b j / t ^ 5)) + ‖dataMove.complexKernel (↑d' • ofSpace ↑n)‖ * (‖(evenEnds (↑d' • ofSpace ↑n)).2.re - (evenEnds (↑d' • ofSpace ↑n)).1.re‖ ^ o * (length_band b j / t ^ 5))) ≤ … / t ^ 5
  have whole := H.chargeModulus_le_whole d' (part := o + 2) (by omega)
  --> whole : chargeModulus (o + 2) 0 ↑d' ‖dataMove.kernel (d' • ↑Dir.up)‖ ≤ atLength (wholeTaper ((o + 2) / 3)) d'
  rw [show (o + 2) / 3 = o by omega] at whole
  --> whole : chargeModulus (o + 2) 0 ↑d' ‖dataMove.kernel (d' • ↑Dir.up)‖ ≤ atLength (wholeTaper o) d'
  grw [integral_mul_const, total, (tipsLe_ofReal d' n).1, (tipsLe_ofReal d' n).2,
    mul_div_right_comm, ← whole]
  --> ⊢ atLength (momentTaper o 0) (↑d').re * (length_band b j / t ^ 5) + ‖1‖ * (‖dataMove.kernel (d' • ↑Dir.up)‖ * … + ‖dataMove.kernel (d' • ↑Dir.up)‖ * …) ≤ length_band b j / t ^ 5 * chargeModulus (o + 2) 0 ↑d' ‖dataMove.kernel (d' • ↑Dir.up)‖
  apply le_of_eq
  interval_cases o <;>
    simp [chargeModulus, re_sharedEnds, Dir.norm_smul, -Complex.coe_smul] <;> ring

/-- The weight of the widths in one band. -/
theorem exists_band_weight (hb : b < length_bands + 1) :
    ∃ g : ℝ → ℝ, Integrable g ∧ (∀ σ, 0 ≤ g σ) ∧
      ∫ σ, g σ ≤ length_area b ∧
      ∀ σ > 0, length_width b ≤ σ → (b < length_bands → σ ≤ length_width (b + 1)) →
        ∃ t, InBand b σ t ∧ g σ = 2 * π * σ / t ^ 5 := by
  obtain ⟨w₀, -, part⟩ := H.bands b hb
  --> w₀ : 0 ≤ length_width b
  --> part : length_part b = 1 ∧ length_even_routes ≤ length_route b 0 ∧ length_route b 0 < length_routes ∧ (0 < length_width b ∨ length_share (length_route b 0) = 0) ∨ (length_part b = 2 ∨ length_part b = 3) ∧ 0 < length_width b
  by_cases h : b < length_bands
  --> h : b < length_bands
  · refine ⟨(Set.Icc (length_width b) (length_width (b + 1))).indicator (2 * π * ·),
      (Continuous.integrableOn_Icc (by fun_prop)).integrable_indicator measurableSet_Icc,
      Set.indicator_nonneg fun σ hσ => by positivity [w₀.trans hσ.1],
      le_trans (le_of_eq ?_) (le_abs_self _),
      fun σ hσ low high => ⟨1, ⟨hb, hσ, le_rfl, by simpa, by simp⟩, by simp [low, high h]⟩⟩
    --> ⊢ ∫ (σ : ℝ), (Set.Icc (length_width b) (length_width (b + 1))).indicator (fun x => 2 * π * x) σ = if b < length_bands then π * (length_width (b + 1) ^ 2 - length_width b ^ 2) else 4 * π * length_width b ^ 2
    rw [integral_indicator measurableSet_Icc, integral_Icc_eq_integral_Ioc, integral_const_mul,
      ← intervalIntegral.integral_of_le (H.widths.2.2 b h), integral_id, ite_eq_left h]
    --> ⊢ 2 * π * (… / 2) = π * (length_width (b + 1) ^ 2 - length_width b ^ 2)
    ring
  -- In the last band, the bound falls like a power.
  --> h : ¬b < length_bands
  have pos := (part.resolve_left (by grind [H.widths.2.1])).2
  --> pos : 0 < length_width b
  have power : (-(3 / 2) : ℝ) < -1 := by norm_num
  refine ⟨(Set.Ici (length_width b)).indicator fun σ =>
      2 * π * length_width b ^ (5 / 2 : ℝ) * σ ^ (-(3 / 2) : ℝ),
    IntegrableOn.integrable_indicator
      (Integrable.const_mul ((integrableOn_Ici_iff_integrableOn_Ioi (by simp)).2
        (integrableOn_Ioi_rpow_of_lt power pos)) _) measurableSet_Ici,
    Set.indicator_nonneg fun σ hσ => by positivity [pos.trans_le hσ],
    le_trans (le_of_eq ?_) (le_abs_self _), fun σ hσ low _ =>
      ⟨√(σ / length_width b), ⟨hb, hσ, one_le_sqrt.2 ((one_le_div pos).2 low),
        by rw [sq_sqrt (by positivity), mul_div_cancel₀ _ pos.ne'], (absurd · h)⟩, ?_⟩⟩
  --> ⊢ ∫ (σ : ℝ), (Set.Ici (length_width b)).indicator (fun σ => 2 * π * length_width b ^ (5 / 2) * σ ^ (-(3 / 2))) σ = if b < length_bands then π * (length_width (b + 1) ^ 2 - length_width b ^ 2) else 4 * π * length_width b ^ 2
  · rw [integral_indicator measurableSet_Ici, integral_Ici_eq_integral_Ioi, integral_const_mul,
      integral_Ioi_rpow_of_lt power pos, ite_eq_right h, ← rpow_two,
      show length_width b ^ (2 : ℝ) = _ ^ (5 / 2 + (-(3 / 2) + 1) : ℝ) from
        congrArg _ (by norm_num), rpow_add pos (5 / 2)]
    --> ⊢ 2 * π * length_width b ^ (5 / 2) * (-length_width b ^ (-(3 / 2) + 1) / (-(3 / 2) + 1)) = 4 * π * (length_width b ^ (5 / 2) * length_width b ^ (-(3 / 2) + 1))
    ring
  --> σ : ℝ;  hσ : σ > 0;  low : length_width b ≤ σ;  x✝ : b < length_bands → σ ≤ length_width (b + 1)
  --> ⊢ (Set.Ici (length_width b)).indicator (fun σ => 2 * π * length_width b ^ (5 / 2) * σ ^ (-(3 / 2))) σ = 2 * π * σ / √(σ / length_width b) ^ 5
  · rw [Set.indicator_of_mem (Set.mem_Ici.2 low), ← rpow_ofNat _ 5,
      ← rpow_div_two_eq_sqrt _ (by positivity), div_rpow hσ.le w₀,
      show (-(3 / 2) : ℝ) = 1 - 5 / 2 by norm_num, rpow_sub hσ, rpow_one]
    --> ⊢ 2 * π * length_width b ^ (5 / 2) * (σ / σ ^ (5 / 2)) = 2 * π * σ / (σ ^ (OfNat.ofNat 5 / 2) / length_width b ^ (OfNat.ofNat 5 / 2))
    field_simp

/-- The Coulomb integral is at most a multiple of the modulus of the charge. -/
theorem exists_coulomb_le {ρ : Charge} (hρ : ρ.Bdd) :
    ∃ C, ∀ B d n,
      letI X (x : Dir × Space) := coulombHat x.2 * (chargeWave B d x * ρ n (-x.2))
      Integrable X ((𝕊).prod volume) ∧
      ∫ x, ‖X x‖ ∂(𝕊).prod volume ≤ atLength (wholeTaper 0) d * C := by
  obtain ⟨⟨hm, M, hM⟩, C, hC⟩ :=
    And.intro hρ (exists_integral_coulombHat_le isCorrelation_data.family)
  --> hm : Measurable fun p => ρ p.1 p.2;  M : ℝ;  hM : ∀ (x : Space × Space), ‖ρ x.1 x.2‖ ≤ M;  C : ℝ
  --> hC : ∀ (x : Dipole × Dipole), ∫ (q : Space), ‖↑(coulombHat q) * hat (fun r => correlation dataPhase ((r, r) + x.1) x.2) q‖ ≤ C
  refine ⟨((2 * π) ^ 3)⁻¹ * M * C, fun B d n => ?_⟩
  --> B : Dipole;  d : ℝ;  n : Space  ⊢ … ∧ … ≤ atLength (wholeTaper 0) d * (((2 * π) ^ 3)⁻¹ * M * C)
  have hi := ((isCorrelation_data.family.comp (fun n : Dir => (centred (d • n), B))
    (by unfold centred; fun_prop)).integrable_prod
    (μ := 𝕊) (c := fun _ _ => 1) measurable_const (integrable_const _) fun _ _ => le_rfl).norm
  --> hi : Integrable (fun a => ‖↑(coulombHat a.2) * 1 * hat (fun r => correlation dataPhase ((r, r) + (centred (d • ↑a.1), B).1) (centred (d • ↑a.1), B).2) a.2‖) (𝕊.prod volume)
  replace hC (n : Dir) := hC (centred (d • n), B)
  --> hC : ∀ (n : Dir), ∫ (q : Space), ‖↑(coulombHat q) * hat (fun r => correlation dataPhase ((r, r) + (centred (d • ↑n), B).1) (centred (d • ↑n), B).2) q‖ ≤ C
  simp only [mul_one] at hi hC
  --> hC : ∀ (n : Dir), ∫ (q : Space), ‖↑(coulombHat q) * hat (fun r => correlation dataPhase ((r, r) + centred (d • ↑n)) B) q‖ ≤ C
  --> hi : Integrable (fun a => ‖↑(coulombHat a.2) * hat (fun r => correlation dataPhase ((r, r) + centred (d • ↑a.1)) B) a.2‖) (𝕊.prod volume)
  have size (x : Dir × Space) := norm_mul_le_of_le (H.norm_charge_le d x.1 x.2)
    (norm_mul_le_of_le norm_fourierFactor (hM (n, -x.2)))
  --> size : ∀ (x : Dir × Space), ‖dataMove.charge (d • ↑x.1) x.2 * (↑((2 * π) ^ 3)⁻¹ * ρ (n, -x.2).1 (n, -x.2).2)‖ ≤ atLength (wholeTaper 0) d * (((2 * π) ^ 3)⁻¹ * M)
  have le (x : Dir × Space) : ‖coulombHat x.2 * (chargeWave B d x * ρ n (-x.2))‖ ≤ _ :=
    le_of_eq_of_le (congrArg _ (by simp only [chargeWave, correlationWave, kernelOf]; /-> x : Dir × Space  ⊢ ↑(coulombHat x.2) * (↑((2 * π) ^ 3)⁻¹ * hat (fun r => correlation dataPhase ((r, r) + centred (d • ↑x.1)) B) x.2 * dataMove.charge (d • ↑x.1) x.2 * ρ n (-x.2)) = dataMove.charge (d • ↑x.1) x.2 * (↑((2 * π) ^ 3)⁻¹ * ρ n (-x.2)) * (↑(coulombHat x.2) * hat (fun r => correlation dataPhase ((r, r) + centred (d • ↑x.1)) B) x.2) -/ ring))
      (norm_mul_le_of_le (size x) (le_refl
        ‖coulombHat x.2 * hat (fun r => correlation dataPhase ((r, r) + centred (d • x.1)) B) x.2‖))
  --> le : ∀ (x : Dir × Space), ‖↑(coulombHat x.2) * (chargeWave B d x * ρ n (-x.2))‖ ≤ atLength (wholeTaper 0) d * (((2 * π) ^ 3)⁻¹ * M) * ‖↑(coulombHat x.2) * hat (fun r => correlation dataPhase ((r, r) + centred (d • ↑x.1)) B) x.2‖
  have all := (hi.const_mul _).mono' (Measurable.aestronglyMeasurable (by fun_prop)) (.of_forall le)
  --> all : Integrable (fun x => ↑(coulombHat x.2) * (chargeWave B d x * ρ n (-x.2))) (𝕊.prod volume)
  refine ⟨all, (integral_mono all.norm (hi.const_mul _) le).trans ?_⟩
  --> ⊢ ∫ (x : Dir × Space), atLength (wholeTaper 0) d * (((2 * π) ^ 3)⁻¹ * M) * ‖↑(coulombHat x.2) * hat (fun r => correlation dataPhase ((r, r) + centred (d • ↑x.1)) B) x.2‖ ∂𝕊.prod volume ≤ …
  rw [integral_const_mul, ← mul_assoc _ _ C, integral_prod _ hi]
  --> ⊢ … * ∫ (x : Dir), ∫ (y : Space), ‖↑(coulombHat (x, y).2) * hat (fun r => correlation dataPhase ((r, r) + centred (d • ↑(x, y).1)) B) (x, y).2‖ ∂𝕊 ≤ atLength (wholeTaper 0) d * (((2 * π) ^ 3)⁻¹ * M) * C
  exact mul_le_mul_of_nonneg_left
    ((integral_mono hi.integral_prod_left (integrable_const C) hC).trans (by simp))
    ((norm_nonneg _).trans (size (Dir.up, 0)))

/-- The energy of two shells is a mean over the second axis. -/
theorem coupling_eq_mean {ρ : Charge} (hρ : ρ.Bdd) (d d' : ℝ) :
    letI E (n : Dir) :=
      ∫ x, coulombHat x.2 * (chargeWave (centred (d' • n)) d x * ρ n (-x.2)) ∂(𝕊).prod volume
    Integrable E 𝕊 ∧
    ∫ n, E n ∂𝕊 = coupling (dataMove.ofLength d) ρ (onShells (correlation dataPhase) d d') := by
  obtain ⟨C, hC⟩ := H.exists_coulomb_le hρ
  --> C : ℝ
  --> hC : ∀ (B : Dipole) (d : ℝ) (n : Space), Integrable (fun x => ↑(coulombHat x.2) * (chargeWave B d x * ρ n (-x.2))) (𝕊.prod volume) ∧ ∫ (x : Dir × Space), ‖(fun x => ↑(coulombHat x.2) * (chargeWave B d x * ρ n (-x.2))) x‖ ∂𝕊.prod volume ≤ atLength (wholeTaper 0) d * C
  have hi := (integrable_coupling (dataMove.bdd_ofLength d) hρ
    (isCorrelation_data.shells d d')).integral_prod_left.const_mul ((((2 * π) ^ 3)⁻¹ : ℝ) : ℂ)
  --> hi : Integrable (fun x => ↑((2 * π) ^ 3)⁻¹ * ∫ (y : Space), ↑(coulombHat (x, y).2) * (dataMove.ofLength d ↑(x, y).1.1 (x, y).2 * ρ (↑(x, y).1.2) (-(x, y).2)) * hat (onShells (correlation dataPhase) d d' (↑(x, y).1.1, ↑(x, y).1.2)) (x, y).2) (𝕊.prod 𝕊)
  refine
    have e := .of_forall fun n : Dir => .trans ?_ (integral_prod _ (hC _ d n).1).symm
    ⟨hi.integral_prod_right.congr e, ((integral_prod_symm _ hi).trans (integral_congr_ae e)).symm⟩
  --> n : Dir  ⊢ (long)
  unfold onShells
  simp only [← integral_const_mul, chargeWave, correlationWave, kernelOf, Move.ofLength]
  --> ⊢ ∫ (x : Dir), ∫ (a : Space), ↑((2 * π) ^ 3)⁻¹ * (↑(coulombHat a) * (dataMove.charge (d • ↑x) a * ρ (↑n) (-a)) * hat (fun r => correlation dataPhase ((r, r) + centred (d • ↑x)) (centred (d' • ↑n))) a) ∂𝕊 = ∫ (x : Dir), ∫ (y : Space), ↑(coulombHat y) * (↑((2 * π) ^ 3)⁻¹ * hat (fun r => correlation dataPhase ((r, r) + centred (d • ↑x)) (centred (d' • ↑n))) y * dataMove.charge (d • ↑x) y * ρ (↑n) (-y)) ∂𝕊
  congr! 4; /-> x✝ : Space  ⊢ ↑((2 * π) ^ 3)⁻¹ * (↑(coulombHat x✝) * (dataMove.charge (d • ↑x✝¹) x✝ * ρ (↑n) (-x✝)) * hat (fun r => correlation dataPhase ((r, r) + centred (d • ↑x✝¹)) (centred (d' • ↑n))) x✝) = ↑(coulombHat x✝) * (↑((2 * π) ^ 3)⁻¹ * hat (fun r => correlation dataPhase ((r, r) + centred (d • ↑x✝¹)) (centred (d' • ↑n))) x✝ * dataMove.charge (d • ↑x✝¹) x✝ * ρ (↑n) (-x✝)) -/ ring

/-- **The rule for the Coulomb energy**, from that for each Gaussian. -/
theorem ruleErrorLe_coupling {ρ : Charge} (hρ : ρ.Bdd) (d' : ℝ) {e : ℕ → ℝ} (e₀ : ∀ b, 0 ≤ e b)
    (h : ∀ (n : Dir) b σ t, InBand b σ t →
      RuleErrorLe (fun d => ∫ x, gaussian (σ ^ 2 / 4) x.2 *
        (chargeWave (centred (d' • n)) d x * ρ n (-x.2)) ∂(𝕊).prod volume) (e b / t ^ 5)) :
    RuleErrorLe (fun d => coupling (dataMove.ofLength d) ρ (onShells (correlation dataPhase) d d'))
      (∑ b ∈ range (length_bands + 1), length_area b * e b) := by
  obtain ⟨C, hC⟩ := H.exists_coulomb_le hρ
  --> C : ℝ
  --> hC : ∀ (B : Dipole) (d : ℝ) (n : Space), Integrable (fun x => ↑(coulombHat x.2) * (chargeWave B d x * ρ n (-x.2))) (𝕊.prod volume) ∧ ∫ (x : Dir × Space), ‖(fun x => ↑(coulombHat x.2) * (chargeWave B d x * ρ n (-x.2))) x‖ ∂𝕊.prod volume ≤ atLength (wholeTaper 0) d * C
  have hm := hρ.measurable
  --> hm : Measurable fun p => ρ p.1 p.2
  choose! g hg g₀ area band using fun b (hb : b ∈ range _) => H.exists_band_weight (mem_range.1 hb)
  --> g : ℕ → ℝ → ℝ;  hg : ∀ b ∈ range (length_bands + 1), Integrable (g b) volume
  --> g₀ : ∀ b ∈ range (length_bands + 1), ∀ (σ : ℝ), 0 ≤ g b σ
  --> area : ∀ b ∈ range (length_bands + 1), ∫ (σ : ℝ), g b σ ≤ length_area b
  --> band : ∀ b ∈ range (length_bands + 1), ∀ σ > 0, length_width b ≤ σ → (b < length_bands → σ ≤ length_width (b + 1)) → ∃ t, InBand b σ t ∧ g b σ = 2 * π * σ / t ^ 5
  have hi := integrable_finsetSum _ fun b hb => (hg b hb).mul_const (e b)
  --> hi : Integrable (fun a => ∑ i ∈ range (length_bands + 1), g i a * e i) volume
  have pos (σ b hb) := mul_nonneg (g₀ b hb σ) (e₀ b)
  --> pos : ∀ (σ : ℝ), ∀ b ∈ range (length_bands + 1), 0 ≤ g b σ * e b
  let E (d) (n : Dir) :=
    ∫ x, coulombHat x.2 * (chargeWave (centred (d' • n)) d x * ρ n (-x.2)) ∂(𝕊).prod volume
  -- For a fixed second axis, we integrate over the widths of the Gaussians, band by band.
  have one (n : Dir) :
      RuleErrorLe (E · n) (∑ b ∈ range (length_bands + 1), length_area b * e b) := by
    have mix (d) := integral_scales (by fun_prop) (hC (centred (d' • n)) d n).1
    refine ((RuleErrorLe.integral
      (ae_restrict_of_forall_mem measurableSet_Ioi fun σ (hσ : 0 < σ) => ?_) hi.restrict ?_
      fun d => ⟨(mix d).1, (mix d).2.2.1.trans (hC _ d n).2⟩).congr (mix · |>.2.1)).mono ?_
    --> σ : ℝ;  hσ : 0 < σ
    --> ⊢ RuleErrorLe (fun x => ↑(2 * π * σ) * ∫ (x_1 : Dir × Space), ↑(gaussian (σ ^ 2 / 4) x_1.2) * (chargeWave (centred (d' • ↑n)) x x_1 * ρ (↑n) (-x_1.2)) ∂𝕊.prod volume) (∑ i ∈ range (length_bands + 1), g i σ * e i)
    · obtain ⟨b, hb, t, ht, eq⟩ :
          ∃ b ∈ range (length_bands + 1), ∃ t, InBand b σ t ∧ g b σ = 2 * π * σ / t ^ 5 := by
        obtain ⟨b, lt, h⟩ | h := exists_interval_or_le (H.widths.1.trans_le hσ.le) length_bands
        --> b : ℕ;  lt : b < length_bands;  h : σ ∈ Set.Icc (length_width b) (length_width (b + 1))
        exacts [⟨b, by grind, band b (by grind) σ hσ h.1 fun _ => h.2⟩,
          ⟨_, by simp, band _ (by simp) σ hσ h (by simp)⟩]
      refine ((h n b σ t ht).const_mul _).mono (le_trans (le_of_eq ?_) (single_le_sum (pos σ) hb))
      --> ⊢ ‖↑(2 * π * σ)‖ * (e b / t ^ 5) = g b σ * e b
      rw [eq, Complex.norm_of_nonneg (by positivity)]
      --> ⊢ 2 * π * σ * (e b / t ^ 5) = 2 * π * σ / t ^ 5 * e b
      ring
    --> ⊢ Measurable fun p => ↑(2 * π * p.2) * ∫ (x : Dir × Space), ↑(gaussian (p.2 ^ 2 / 4) x.2) * (chargeWave (centred (d' • ↑n)) p.1 x * ρ (↑n) (-x.2)) ∂𝕊.prod volume
    · exact .fun_mul (by fun_prop) (StronglyMeasurable.integral_prod_right
        (Measurable.stronglyMeasurable (by unfold gaussian; fun_prop))).measurable
    --> ⊢ ∫ (x : ℝ) in Set.Ioi 0, ∑ i ∈ range (length_bands + 1), g i x * e i ∂volume ≤ ∑ b ∈ range (length_bands + 1), length_area b * e b
    · grw [setIntegral_le_integral hi (.of_forall fun σ => sum_nonneg (pos σ)),
        integral_finsetSum _ fun b hb => (hg b hb).mul_const _]
      --> ⊢ ∑ i ∈ range (length_bands + 1), ∫ (a : ℝ), g i a * e i ∂volume ≤ …
      exact sum_le_sum fun b hb =>
        (integral_mul_const ..).trans_le (mul_le_mul_of_nonneg_right (area b hb) (e₀ b))
  -- Now average over the second axis.
  have hE : Measurable fun p : ℝ × Dir => E p.1 p.2 := (StronglyMeasurable.integral_prod_right
    (Measurable.stronglyMeasurable (by unfold centred; fun_prop))).measurable
  have le (d n) : ‖E d n‖ ≤ _ :=
    (norm_integral_le_integral_norm _).trans (hC (centred (d' • n)) d n).2
  --> le : ∀ (d : ℝ) (n : Dir), ‖E d n‖ ≤ atLength (wholeTaper 0) d * C
  have mean (d) := H.coupling_eq_mean hρ d d'
  --> mean : ∀ (d : ℝ), Integrable (fun n => ∫ (x : Dir × Space), ↑(coulombHat x.2) * (chargeWave (centred (d' • ↑n)) d x * ρ (↑n) (-x.2)) ∂𝕊.prod volume) 𝕊 ∧ ∫ (n : Dir), (fun n => ∫ (x : Dir × Space), ↑(coulombHat x.2) * (chargeWave (centred (d' • ↑n)) d x * ρ (↑n) (-x.2)) ∂𝕊.prod volume) n ∂𝕊 = coupling (dataMove.ofLength d) ρ (onShells (correlation dataPhase) d d')
  exact ((RuleErrorLe.integral (T := wholeTaper 0) (C := C) (.of_forall one) (integrable_const _) hE
    fun d => ⟨(mean d).1,
      (integral_mono (mean d).1.norm (integrable_const _) (le d)).trans (by simp)⟩).mono
    (by simp)).congr (mean · |>.2)

/-! ### The energy -/

/-- The rule for the energy of a dipole's charge with a bare electron. -/
theorem overLengths_pointEnergy_le :
    overLengths (dataMove.pointEnergy (correlation dataPhase)) ≤
      overFine (dataMove.pointEnergy (correlation dataPhase)) +
        ∑ b ∈ range (length_bands + 1), length_area b * length_band b 0 :=
  (H.ruleErrorLe_coupling (.const 1) 0 (e := (length_band · 0)) (fun _ => abs_nonneg _)
    fun n b σ t hb => by
      --> ⊢ RuleErrorLe (fun d => ∫ (x : Dir × Space), ↑(gaussian (σ ^ 2 / 4) x.2) * (chargeWave (centred (0 • ↑n)) d x * 1) ∂𝕊.prod volume) (length_band b 0 / t ^ 5)
      simpa [H.shellPotential_eq _ _ hb.pos, fourierWave_zero] using
        H.ruleErrorLe_shellPotential (j := 0) (B := centred 0)
          (by simp [InClass, InQuarters, div_nonneg, centred, H.classes.2.1]) hb 0 0).overLengths_le

/-- The rule for one length of a pair. -/
theorem overLengths_pairEnergy_le (d : ℝ) :
    overLengths (dataMove.pairEnergy (correlation dataPhase) d) ≤
      overFine (dataMove.pairEnergy (correlation dataPhase) d) + atLength errorTaper d := by
  obtain ⟨hj, least, most⟩ :=
    H.classes.2.2 (min (layerOf (1 / 4) (d • Dir.up)) length_far) (by omega)
  --> hj : 0 < length_class (min (layerOf (1 / 4) (d • ↑Dir.up)) length_far)
  --> least : length_least (length_class (min (layerOf (1 / 4) (d • ↑Dir.up)) length_far)) ≤ min (layerOf (1 / 4) (d • ↑Dir.up)) length_far
  --> most : min (layerOf (1 / 4) (d • ↑Dir.up)) length_far < length_most (length_class (min (layerOf (1 / 4) (d • ↑Dir.up)) length_far))
  rw [funext (dataMove.pairEnergy_comm isCorrelation_data
    (isSymmetric_correlation isPhase_dataPhase) d)]
  --> ⊢ (overLengths fun x => dataMove.pairEnergy (correlation dataPhase) x d) ≤ (overFine fun x => dataMove.pairEnergy (correlation dataPhase) x d) + atLength errorTaper d
  refine ((H.ruleErrorLe_coupling (dataMove.bdd_ofLength d) d ?_ fun n b σ t hb =>
    H.ruleErrorLe_charges ⟨?_, (absurd · hj.ne')⟩ hj hb d n).mono ?_).overLengths_le
  --> ⊢ ∀ (b : ℕ), 0 ≤ length_band b (length_class (min (layerOf (1 / 4) (d • ↑Dir.up)) length_far)) * atLength (wholeTaper (length_part b / 3)) d
  · exact fun _ => mul_nonneg (abs_nonneg _) (Taper.eval_nonneg _)
  --> n : Dir;  b : ℕ;  σ t : ℝ;  hb : InBand b σ t
  --> ⊢ InQuarters (length_least (length_class (min (layerOf (1 / 4) (d • ↑Dir.up)) length_far))) (length_most (length_class (min (layerOf (1 / 4) (d • ↑Dir.up)) length_far))) (dist (centred (d • ↑n)).1 (centred (d • ↑n)).2)
  · have := (le_layerOf (by simp)).1 (le_min_iff.1 least).1
    --> this : ↑(length_least (length_class (min (layerOf (1 / 4) (d • ↑Dir.up)) length_far))) * (1 / 4) ≤ ‖d • ↑Dir.up‖
    rw [dist_eq_norm, show (centred _).1 - _ = d • n.1 by simp only [centred]; /-> ⊢ 2⁻¹ • d • ↑n - -(2⁻¹ • d • ↑n) = d • ↑n -/ module]
    --> ⊢ InQuarters … … ‖d • ↑n‖
    simp only [Dir.norm_smul] at this ⊢
    --> this : ↑(length_least (length_class (min (layerOf (1 / 4) (d • ↑Dir.up)) length_far))) * (1 / 4) ≤ |d|
    --> ⊢ InQuarters … … |d|
    refine ⟨by linarith, fun far => le_of_not_ge fun long => ?_⟩
    --> far : length_most (length_class (min (layerOf (1 / 4) (d • ↑Dir.up)) length_far)) ≤ length_far
    --> long : ↑(length_most (length_class (min (layerOf (1 / 4) (d • ↑Dir.up)) length_far))) / 4 ≤ |d|
    --> ⊢ False
    exact most.not_ge (le_min ((le_layerOf (by simp)).2 (by rw [Dir.norm_smul]; linarith)) far)
  --> ⊢ ∑ b ∈ range (length_bands + 1), length_area b * (length_band b (length_class (min (layerOf (1 / 4) (d • ↑Dir.up)) length_far)) * atLength (wholeTaper (length_part b / 3)) d) ≤ atLength errorTaper d
  · simp only [atLength, Taper.eval, errorTaper, wholeTaper, length_pair_error, sum_div,
      mul_div_assoc, le_rfl]

/-- **The fine rule gives the energy of the move**, up to `length_error`. -/
theorem movedEnergy_le :
    dataMove.movedEnergy (correlation dataPhase) ≤
      2 * overFine (dataMove.pointEnergy (correlation dataPhase)) +
        overFine (fun d => overFine (dataMove.pairEnergy (correlation dataPhase) d)) +
        length_error := by
  have hs := isSymmetric_correlation isPhase_dataPhase
  --> hs : IsSymmetric (correlation dataPhase)
  obtain ⟨hi, mass⟩ := overLengths_atLength errorTaper
  --> hi : HasLengths (atLength errorTaper)
  --> mass : overLengths (atLength errorTaper) ≤ errorTaper.mass (1 / 4) 0
  have each (a) (_ : a ∈ range fine_count) :=
    (dataMove.hasLengths_pairEnergy isCorrelation_data hs (fine_length a)).const_mul (fine_volume a)
  -- Use the rule for the inner length, and integrate its error over the outer one.
  --> each : ∀ a ∈ range fine_count, Integrable (fun x => fine_volume a * (4 * π * x ^ 2 * dataMove.pairEnergy (correlation dataPhase) (fine_length a) x)) (volume.restrict (Set.Ioi 0))
  have first := integral_mono (dataMove.integral_smear_eq isCorrelation_data hs).1
    ((integrable_finsetSum _ each).fun_add hi) fun d => by
      --> d : ℝ
      --> ⊢ 4 * π * d ^ 2 * (fun d => overLengths …) d ≤ ∑ i ∈ range fine_count, fine_volume i * (4 * π * d ^ 2 * dataMove.pairEnergy (correlation dataPhase) (fine_length i) d) + 4 * π * d ^ 2 * atLength errorTaper d
      dsimp only
      --> ⊢ 4 * π * d ^ 2 * … ≤ …
      grw [H.overLengths_pairEnergy_le d]
      --> ⊢ 4 * π * d ^ 2 * (overFine … + atLength errorTaper d) ≤ …
      simp only [overFine, mul_add, mul_sum, dataMove.pairEnergy_comm isCorrelation_data hs d,
        mul_left_comm, le_rfl]
  --> first : ∫ (x : ℝ) in Set.Ioi 0, 4 * π * x ^ 2 * (fun d => overLengths (dataMove.pairEnergy (correlation dataPhase) d)) x ≤ ∫ (x : ℝ) in Set.Ioi 0, ∑ i ∈ range fine_count, fine_volume i * (4 * π * x ^ 2 * dataMove.pairEnergy (correlation dataPhase) (fine_length i) x) + 4 * π * x ^ 2 * atLength errorTaper x
  rw [integral_add (integrable_finsetSum _ each) hi, integral_finsetSum _ each] at first
  -- Now the rule for the other length, at each node.
  --> first : … ≤ (∑ i ∈ range fine_count, ∫ (a : ℝ) in Set.Ioi 0, fine_volume i * (4 * π * a ^ 2 * dataMove.pairEnergy (correlation dataPhase) (fine_length i) a)) + ∫ (a : ℝ) in Set.Ioi 0, 4 * π * a ^ 2 * atLength errorTaper a
  have second := sum_le_sum (s := range fine_count) fun a ha =>
    have ⟨low, high, pos⟩ := H.quarters a (mem_range.1 ha)
    have e : layerOf (1 / 4) (fine_length a • Dir.up) = fine_quarter a := by
      rw [le_antisymm_iff, layerOf_le (by simp), le_layerOf (by simp), Dir.norm_smul,
        abs_of_nonneg (le_trans (by positivity) low)]
      --> ⊢ fine_length a < (↑(fine_quarter a) + 1) * (1 / 4) ∧ ↑(fine_quarter a) * (1 / 4) ≤ fine_length a
      exact ⟨high, low⟩
    mul_le_mul_of_nonneg_left
      ((H.overLengths_pairEnergy_le _).trans (add_le_add le_rfl
        (errorTaper.eval_le.trans (congrArg (length_pair_error <| min · length_far) e).le))) pos
  --> second : ∑ i ∈ range fine_count, fine_volume i * overLengths (dataMove.pairEnergy (correlation dataPhase) (fine_length i)) ≤ ∑ i ∈ range fine_count, fine_volume i * (overFine (dataMove.pairEnergy (correlation dataPhase) (fine_length i)) + length_pair_error (min (fine_quarter i) length_far))
  have point := H.overLengths_pointEnergy_le
  --> point : overLengths (dataMove.pointEnergy (correlation dataPhase)) ≤ overFine (dataMove.pointEnergy (correlation dataPhase)) + ∑ b ∈ range (length_bands + 1), length_area b * length_band b 0
  simp only [mul_add, sum_add_distrib] at second
  --> second : … ≤ ∑ x ∈ range fine_count, fine_volume x * overFine (dataMove.pairEnergy (correlation dataPhase) (fine_length x)) + ∑ x ∈ range fine_count, fine_volume x * length_pair_error (min (fine_quarter x) length_far)
  simp only [Move.movedEnergy, length_error, overFine, overLengths, integral_const_mul, Taper.mass,
    zero_le, ite_true, errorTaper] at *
  --> hi : HasLengths (atLength { last := length_far, value := length_pair_error, nonneg := errorTaper._proof_1 })
  --> point : ∫ (d : ℝ) in Set.Ioi 0, 4 * π * d ^ 2 * dataMove.pointEnergy (correlation dataPhase) d ≤ ∑ a ∈ range fine_count, fine_volume a * dataMove.pointEnergy (correlation dataPhase) (fine_length a) + …
  --> second : ∑ i ∈ range fine_count, fine_volume i * ∫ (d : ℝ) in Set.Ioi 0, 4 * π * d ^ 2 * dataMove.pairEnergy (correlation dataPhase) (fine_length i) d ≤ ∑ x ∈ range fine_count, fine_volume x * ∑ a ∈ range fine_count, fine_volume a * dataMove.pairEnergy (correlation dataPhase) (fine_length x) (fine_length a) + …
  --> mass : ∫ (d : ℝ) in Set.Ioi 0, 4 * π * d ^ 2 * atLength { last := length_far, value := length_pair_error, nonneg := errorTaper._proof_1 } d ≤ 4 * π * (1 / 4) ^ 3 * ((↑length_far + 1) ^ 3 * length_pair_error length_far + ∑ k ∈ range (length_far + 1), (↑k + 1) ^ 2 * length_pair_error k)
  --> first : ∫ (x : ℝ) in Set.Ioi 0, 4 * π * x ^ 2 * ∫ (d : ℝ) in Set.Ioi 0, 4 * π * d ^ 2 * dataMove.pairEnergy (correlation dataPhase) x d ≤ (∑ x ∈ range fine_count, fine_volume x * ∫ (a : ℝ) in Set.Ioi 0, 4 * π * a ^ 2 * dataMove.pairEnergy (correlation dataPhase) (fine_length x) a) + ∫ (a : ℝ) in Set.Ioi 0, 4 * π * a ^ 2 * atLength { last := length_far, value := length_pair_error, nonneg := errorTaper._proof_1 } a
  --> ⊢ (long)
  linarith

end LengthChecks

end Jellium.Sharp

end

end Jellium.Upper.Sharp.Lengths.Main

/-!
----------------------------------------------------------------------------------------------------
# Chapter 10. Fewer lengths

`ThinChecks.movedEnergy_le` replaces that rule by any other, whose lengths we call *shells*. Their
difference is a contour integral, in which the charges nearly cancel.

* `Thinning.Comb`: The difference of two rules, as a contour integral
* `Thinning.Differences`: What the shells miss, in momentum space
* `Quadrature.Rotations`: Rotations by an imaginary angle
* `Thinning.Hinge`: The density matrix along the routes
* `Thinning.Weights`: One norm for a whole route
* `Thinning.Hard`: The hard core between two tips
* `Dipoles.Reach`: The `L²` norm of the Coulomb energy of two charges, outside a ball
* `Thinning.Filter`: Filters for the Coulomb potential
* `Thinning.Spectrum`: The norm of the Coulomb energy of a comb
* `Thinning.Tables`: The checker's norms of the energies
* `Thinning.Soft`: The soft parts of the energy
* `Sharp.ShellSum`: Finitely many lengths
* `Thinning.Main`: From the fine rule to the shells
-/

section Jellium.Upper.Sharp.Thinning.Comb

/-!
# The difference of two rules, as a contour integral

We integrate a product `V Γ` over the length of a dipole. The factor `V` is known, and `Γ` is merely
entire. The difference of two rules has some weights `vᵢ` at the lengths `dᵢ` of both. If `Γ` is
even, then by Cauchy's formula

    ∑ vᵢ V(dᵢ) Γ(dᵢ) = ∫ z² C(z) Γ(z) dz / 2πi,
    C(z) = ∑ (vᵢ / dᵢ²) V(dᵢ) (1 / (z - dᵢ) + 1 / (z + dᵢ)),

along a *route* about the positive lengths, which begins and ends on the imaginary axis. In general
we also take the mean over the axis, and the pole at `-dᵢ` gets `V(-dᵢ)`, which belongs to the
opposite axis. The *comb* `C` is what the rules differ by for a known function. So it is tiny if
both are good, and we can compute its norm.

Here `ρ` is the number of a route, and `k` that of one of its legs. The pole `(i, s)` lies at
`(-1) ^ s` times length `i`.

## Main statements

* `HasGram.integral_sq_comb` and `CombChecks.hasGram`: the norm of a comb on a leg.
* `CombChecks.norm_difference_le`: the resulting bound on the difference of the rules.

## This folder

The folder `Lengths` replaces each integral over a length by a *fine rule*, which has too many nodes
to evaluate. This folder bounds the difference between that rule and the *shells*, whose lengths and
weights may be any positive numbers. The integrand is the known Coulomb energy of two dipoles, times
their density matrix, which is entire and has known bounds. We vary the length of one dipole, which
we call *ours*, and keep the *other* one real. The charge of a dipole consists of a smooth *cloud*
and of two *tips*, which are point charges at its ends. The *height* of a complex point is the
length of its imaginary part.

* `Comb` and `Weights` write the difference as a contour integral, of the density matrix
  times a small known function.
* `Hinge` bounds the density matrix on the contour.
* `Differences` defines the error for one part of the Coulomb potential. `Hard` bounds it for the
  singular core between two tips, and `Soft` for all else.
* `Filter`, `Spectrum` and `Tables` give the norms that `Soft` needs.
* `Main` adds up the parts.
-/

open MeasureTheory Real Finset Numerics Jellium.Math
open scoped Shortcuts ComplexConjugate

noncomputable section

namespace Jellium.Sharp.Thin

/-- The assertions of `Routes.py`. -/
structure CombChecks : Prop where
  legs_pos : 0 < thin_legs
  /-- Each route begins on the imaginary axis. -/
  start : thin_run 0 = 0
  /-- Each route ends beyond all lengths. -/
  beyond : move_longest < thin_run thin_legs / 4
  length : ∀ i < thin_count, 0 < thin_length i ∧ thin_length i ≤ move_longest
  /-- Only the last vertex is real. Each leg leads to the right, and points at no pole. -/
  routes : ∀ ρ < thin_routes, thin_rise ρ thin_legs = 0 ∧
    ∀ k < thin_legs, 0 < thin_rise ρ k ∧
      0 < thin_step ρ k 0 ∧ ∀ i < thin_count, ∀ s < 2, 0 < |thin_cross ρ k i s|

/-- The fine rule less the shells, applied to a function of the length. -/
def difference (f : ℝ → ℂ) : ℂ := ∑ i ∈ range thin_count, thin_volume i * f (thin_length i)

/-- The numbers `(i, s)` of the poles: each length of either rule, with either sign. -/
def poles : Finset (ℕ × ℕ) := range thin_count ×ˢ range 2

/-- The position of a pole on the real axis. -/
abbrev pole (n : ℕ × ℕ) : ℝ := thin_pole n.1 n.2

/-- One pole with its residue, at the point `z`. -/
def tooth (n : ℕ × ℕ) (z : ℂ) : ℂ := thin_residue n.1 * (z - pole n)⁻¹

/-- The sum of all poles at the point `z`, each times its residue and its value `x`. -/
def comb (x : ℕ × ℕ → ℂ) (z : ℂ) : ℂ := ∑ n ∈ poles, tooth n z * x n

/-- Vertex `k` of route `ρ`. -/
def vertex (ρ k : ℕ) : ℂ := ⟨thin_run k / 4, thin_rise ρ k⟩

/-- The uniform distribution on leg `k` of route `ρ`, together with its mirror image. -/
abbrev leg (ρ k : ℕ) : Measure ℂ := legMeasure (vertex ρ k) (vertex ρ (k + 1))

/-- Up to signs, `z` lies between the real parts of the ends of leg `k` of route `ρ`, and below its
top. -/
structure InBox (ρ k : ℕ) (z : ℂ) : Prop where
  route : ρ < thin_routes
  leg : k < thin_legs
  re : |z.re| ∈ Set.Icc (thin_run k / 4 : ℝ) (thin_run (k + 1) / 4)
  im : |z.im| ≤ thin_top ρ k

/-- Under the measure `μ`, the poles have the real Gram matrix `G`. -/
def HasGram (μ : Measure ℂ) (G : ℕ × ℕ → ℕ × ℕ → ℝ) : Prop :=
  ∀ n ∈ poles, ∀ m ∈ poles,
    letI f (z : ℂ) := (z - pole n)⁻¹ * conj (z - pole m)⁻¹
    Integrable f μ ∧ ∫ z, f z ∂μ = G n m

variable {X : Type} [MeasurableSpace X] {μ : Measure X} {ρ k : ℕ} {n : ℕ × ℕ} {z : ℂ} {a : ℝ}

/-! ### Differences and combs are linear -/

theorem difference_add (f g : ℝ → ℂ) :
    difference (fun d => f d + g d) = difference f + difference g := by
  simp only [difference, mul_add, sum_add_distrib]

theorem difference_const_mul (f : ℝ → ℂ) : difference (z * f ·) = z * difference f := by
  simp only [difference, mul_sum, mul_left_comm]

theorem integral_difference {f : ℝ → X → ℂ} (h : ∀ d, Integrable (f d) μ) :
    Integrable (fun x => difference (f · x)) μ ∧
    ∫ x, difference (f · x) ∂μ = difference (∫ x, f · x ∂μ) :=
  have each (i) (_ : i ∈ range thin_count) := (h (thin_length i)).const_mul (thin_volume i : ℂ)
  ⟨integrable_finsetSum _ each, by
    --> ⊢ ∫ (x : X), difference fun x_1 => f x_1 x ∂μ = difference fun x => ∫ (x_1 : X), f x x_1 ∂μ
    simp only [difference, integral_finsetSum _ each, integral_const_mul]⟩

theorem mem_poles : n ∈ poles ↔ n.1 < thin_count ∧ n.2 < 2 := by
  simp only [poles, mem_product, mem_range]

@[fun_prop] theorem measurable_tooth : Measurable (tooth n) := by unfold tooth; /-> ⊢ Measurable fun z => ↑(thin_residue n.1) * (z - ↑(pole n))⁻¹ -/ fun_prop

@[fun_prop] theorem measurable_comb {x : X → ℕ × ℕ → ℂ} {z : X → ℂ} (hx : ∀ n, Measurable (x · n))
    (hz : Measurable z) : Measurable fun p => comb (x p) (z p) := by unfold comb; /-> ⊢ Measurable fun p => ∑ n ∈ poles, tooth n (z p) * x p n -/ fun_prop

theorem comb_mul (x : ℕ × ℕ → ℂ) (c : ℂ) : comb (x · * c) z = comb x z * c := by
  simp only [comb, sum_mul, mul_assoc]

theorem mul_comb (x : ℕ × ℕ → ℂ) (c : ℂ) : c * comb x z = comb (c * x ·) z := by
  simp only [mul_comm c, comb_mul]

theorem integral_comb {f : ℕ × ℕ → X → ℂ} (h : ∀ n, Integrable (f n) μ) (z : ℂ) :
    Integrable (fun x => comb (f · x) z) μ ∧ ∫ x, comb (f · x) z ∂μ = comb (∫ x, f · x ∂μ) z :=
  have each (n) (_ : n ∈ poles) := (h n).const_mul (tooth n z)
  ⟨integrable_finsetSum _ each, by simp only [comb, integral_finsetSum _ each, integral_const_mul]⟩

/-! ### The norm of a comb -/

theorem integral_sq_eq {f : X → ℂ} (h : Integrable (fun x => f x * conj (f x)) μ)
    (e : (∫ x, f x * conj (f x) ∂μ).re = a) :
    Integrable (‖f ·‖ ^ 2) μ ∧ ∫ x, ‖f x‖ ^ 2 ∂μ = a := by
  simpa [Complex.sq_norm, Complex.normSq_apply] using And.intro h.re ((integral_re h).trans e)

theorem normLe_of_eq {f : X → ℂ} (h : Integrable (‖f ·‖ ^ 2) μ ∧ ∫ x, ‖f x‖ ^ 2 ∂μ = a)
    (hf : Measurable f := by fun_prop) : NormLe μ f √a :=
  .of_sq_le hf.aestronglyMeasurable h.1 (.of_forall fun _ => le_rfl) h.2.le

namespace HasGram

variable {μ : Measure ℂ} {G : ℕ × ℕ → ℕ × ℕ → ℝ} (h : HasGram μ G)
include h

theorem normLe_tooth (hn : n ∈ poles) : NormLe μ (tooth n) (|thin_residue n.1| * √(G n n)) :=
  (normLe_of_eq (integral_sq_eq (h n hn n hn).1 (congrArg _ (h n hn n hn).2))).const_mul
    (Complex.norm_real _).le

/-- **The norm of a comb** for an even or odd function is a quadratic form. -/
theorem integral_sq_comb {σ : ℝ} (hσ : σ * σ = 1) (x : ℕ → ℂ) :
    letI f := comb fun n => (σ ^ n.2 : ℝ) * x n.1
    Integrable (‖f ·‖ ^ 2) μ ∧
    ∫ z, ‖f z‖ ^ 2 ∂μ = ∑ i ∈ range thin_count, ∑ j ∈ range thin_count,
      thin_residue i * thin_residue j *
        (G (i, 0) (j, 0) + G (i, 1) (j, 1) + σ * (G (i, 0) (j, 1) + G (i, 1) (j, 0))) *
        (x i * conj (x j)).re := by
  have e (y : ℕ × ℕ → ℂ) (z) : comb y z * conj (comb y z) =
      ∑ p ∈ poles ×ˢ poles, (z - pole p.1)⁻¹ * conj (z - pole p.2)⁻¹ *
        (thin_residue p.1.1 * thin_residue p.2.1 * (y p.1 * conj (y p.2))) := by
    simp only [comb, tooth, map_sum, sum_mul_sum, sum_product, map_mul, Complex.conj_ofReal]
    --> ⊢ ∑ i ∈ poles, ∑ j ∈ poles, ↑(thin_residue i.1) * (z - ↑(pole i))⁻¹ * y i * (↑(thin_residue j.1) * (starRingEnd ℂ) (z - ↑(pole j))⁻¹ * (starRingEnd ℂ) (y j)) = ∑ x ∈ poles, ∑ x_1 ∈ poles, (z - ↑(pole x))⁻¹ * (starRingEnd ℂ) (z - ↑(pole x_1))⁻¹ * (↑(thin_residue x.1) * ↑(thin_residue x_1.1) * (y x * (starRingEnd ℂ) (y x_1)))
    congr! 2; /-> x✝¹ : ℕ × ℕ;  a✝¹ : x✝¹ ∈ poles;  x✝ : ℕ × ℕ;  a✝ : x✝ ∈ poles  ⊢ ↑(thin_residue x✝¹.1) * (z - ↑(pole x✝¹))⁻¹ * y x✝¹ * (↑(thin_residue x✝.1) * (starRingEnd ℂ) (z - ↑(pole x✝))⁻¹ * (starRingEnd ℂ) (y x✝)) = (z - ↑(pole x✝¹))⁻¹ * (starRingEnd ℂ) (z - ↑(pole x✝))⁻¹ * (↑(thin_residue x✝¹.1) * ↑(thin_residue x✝.1) * (y x✝¹ * (starRingEnd ℂ) (y x✝))) -/ ring
  have each (p) (hp : p ∈ poles ×ˢ poles) := h _ (mem_product.1 hp).1 _ (mem_product.1 hp).2
  --> each : ∀ p ∈ poles ×ˢ poles, Integrable (fun z => (z - ↑(pole p.1))⁻¹ * (starRingEnd ℂ) (z - ↑(pole p.2))⁻¹) μ ∧ ∫ (z : ℂ), (fun z => (z - ↑(pole p.1))⁻¹ * (starRingEnd ℂ) (z - ↑(pole p.2))⁻¹) z ∂μ = ↑(G p.1 p.2)
  refine integral_sq_eq ?_ ?_ <;> simp only [e]
  --> ⊢ Integrable (fun x_1 => ∑ p ∈ poles ×ˢ poles, (x_1 - ↑(pole p.1))⁻¹ * (starRingEnd ℂ) (x_1 - ↑(pole p.2))⁻¹ * (↑(thin_residue p.1.1) * ↑(thin_residue p.2.1) * (↑(σ ^ p.1.2) * x p.1.1 * (starRingEnd ℂ) (↑(σ ^ p.2.2) * x p.2.1)))) μ
  · exact integrable_finsetSum _ fun p hp => (each p hp).1.mul_const _
  --> ⊢ (∫ (x_1 : ℂ), ∑ p ∈ poles ×ˢ poles, (x_1 - ↑(pole p.1))⁻¹ * (starRingEnd ℂ) (x_1 - ↑(pole p.2))⁻¹ * (↑(thin_residue p.1.1) * ↑(thin_residue p.2.1) * (↑(σ ^ p.1.2) * x p.1.1 * (starRingEnd ℂ) (↑(σ ^ p.2.2) * x p.2.1))) ∂μ).re = …
  rw [integral_finsetSum _ fun p hp => (each p hp).1.mul_const _,
    sum_congr rfl fun p hp => by rw [integral_mul_const, (each p hp).2], Complex.re_sum]
  --> ⊢ ∑ i ∈ poles ×ˢ poles, (↑(G i.1 i.2) * (↑(thin_residue i.1.1) * ↑(thin_residue i.2.1) * (↑(σ ^ i.1.2) * x i.1.1 * (starRingEnd ℂ) (↑(σ ^ i.2.2) * x i.2.1)))).re = …
  simp only [poles, sum_product, sum_comm (s := range 2) (t := range thin_count)]
  --> ⊢ ∑ x_1 ∈ range thin_count, ∑ y ∈ range thin_count, ∑ x_2 ∈ range 2, ∑ x_3 ∈ range 2, (↑(G (x_1, x_2) (y, x_3)) * (↑(thin_residue x_1) * ↑(thin_residue y) * (↑(σ ^ x_2) * x x_1 * (starRingEnd ℂ) (↑(σ ^ x_3) * x y)))).re = …
  congr! 2
  --> x✝¹ : ℕ;  a✝¹ : x✝¹ ∈ range thin_count;  x✝ : ℕ;  a✝ : x✝ ∈ range thin_count
  --> ⊢ ∑ x_1 ∈ range 2, ∑ x_2 ∈ range 2, (↑(G (x✝¹, x_1) (x✝, x_2)) * (↑(thin_residue x✝¹) * ↑(thin_residue x✝) * (↑(σ ^ x_1) * x x✝¹ * (starRingEnd ℂ) (↑(σ ^ x_2) * x x✝)))).re = thin_residue x✝¹ * thin_residue x✝ * (G (x✝¹, 0) (x✝, 0) + G (x✝¹, 1) (x✝, 1) + σ * (G (x✝¹, 0) (x✝, 1) + G (x✝¹, 1) (x✝, 0))) * (x x✝¹ * (starRingEnd ℂ) (x x✝)).re
  obtain rfl | rfl := mul_self_eq_one_iff.1 hσ <;> simp [sum_range_succ] <;> ring

end HasGram

/-! ### The checker's routes -/

/-- The checker's logarithm, in the upper half of the plane. -/
theorem log_eq_thin_log (h : 0 < z.im ∨ z.im = 0 ∧ 0 < z.re) :
    z.log = ⟨thin_log 0 z.re z.im, thin_log 1 z.re z.im⟩ := by
  simp only [Complex.ext_iff, Complex.log_re, Complex.log_im, thin_log, ← z.norm_eq_sqrt_sq_add_sq]
  --> ⊢ (log ‖z‖ = if True then log ‖z‖ else if 0 < z.im then π / 2 - arcsin (z.re / ‖z‖) else 0) ∧ z.arg = if 1 = 0 then log ‖z‖ else if 0 < z.im then π / 2 - arcsin (z.re / ‖z‖) else 0
  obtain h | ⟨e, h⟩ := h
  --> h : 0 < z.im
  exacts [by simp [h, Complex.arg_of_im_pos, arccos], by simp [e, Complex.arg_eq_zero_iff, h.le]]

theorem vertex_sub : vertex ρ (k + 1) - vertex ρ k = ⟨thin_step ρ k 0, thin_step ρ k 1⟩ := rfl

namespace CombChecks

variable (H : CombChecks)
include H

theorem abs_pole_le (hn : n ∈ poles) : |pole n| ≤ move_longest := by
  have h := H.length _ (mem_poles.1 hn).1
  --> h : 0 < thin_length n.1 ∧ thin_length n.1 ≤ move_longest
  simpa [thin_pole, abs_of_pos h.1] using h.2

variable (hρ : ρ < thin_routes)
include hρ

/-- Only the last vertex is real, and it lies beyond all poles. -/
theorem rise_pos_or (hk : k ≤ thin_legs) (h : a ≤ move_longest) :
    0 < thin_rise ρ k ∨ thin_rise ρ k = 0 ∧ a < thin_run k / 4 :=
  hk.lt_or_eq.imp ((H.routes ρ hρ).2 k · |>.1)
    (by rintro rfl; /-> hk : thin_legs ≤ thin_legs  ⊢ thin_rise ρ thin_legs = 0 ∧ a < ↑(thin_run thin_legs) / 4 -/ exact ⟨(H.routes ρ hρ).1, h.trans_lt H.beyond⟩)

section

variable (hk : k < thin_legs)
include hk

/-- No leg meets the cut that holds the poles. -/
theorem avoidsReals : AvoidsReals move_longest (vertex ρ k) (vertex ρ (k + 1)) := by
  rintro _ ⟨s, t, hs, ht, e, rfl⟩ p hp
  --> s t : ℝ;  hs : 0 ≤ s;  ht : 0 ≤ t;  e : s + t = 1;  p : ℝ;  hp : p ≤ move_longest
  --> ⊢ s • vertex ρ k + t • vertex ρ (k + 1) - ↑p ∈ Complex.slitPlane
  obtain ⟨first, second⟩ := And.intro ((H.routes ρ hρ).2 k hk).1 (H.rise_pos_or hρ hk hp)
  --> first : 0 < thin_rise ρ k
  --> second : 0 < thin_rise ρ k.succ ∨ thin_rise ρ k.succ = 0 ∧ p < ↑(thin_run k.succ) / 4
  obtain rfl | hs := hs.eq_or_lt
  --> hs : 0 ≤ 0;  e : 0 + t = 1  ⊢ 0 • vertex ρ k + t • vertex ρ (k + 1) - ↑p ∈ Complex.slitPlane
  · simp [show t = 1 by simpa using e, vertex, Complex.slitPlane]; /-> ⊢ p < ↑(thin_run (k + 1)) / 4 ∨ ¬thin_rise ρ (k + 1) = 0 -/ grind
  --> hs : 0 < s
  · exact .inr (by simp [vertex]; /-> ⊢ ¬s * thin_rise ρ k + t * thin_rise ρ (k + 1) = 0 -/ positivity [second.elim le_of_lt (·.1.ge)])

/-- A leg stays within the bounds of its two ends. -/
theorem ae_inBox : ∀ᵐ z ∂leg ρ k, InBox ρ k z := by
  obtain ⟨first, step, -⟩ := (H.routes ρ hρ).2 k hk
  --> first : 0 < thin_rise ρ k;  step : 0 < thin_step ρ k 0
  have second := (H.rise_pos_or hρ hk le_rfl).elim le_of_lt (·.1.ge)
  --> second : 0 ≤ thin_rise ρ k.succ
  have box {z} (h : z ∈ segment ℝ (vertex ρ k) (vertex ρ (k + 1))) :=
    (((convex_Icc _ _).linear_preimage Complex.reLm).inter
      ((convex_Icc 0 (thin_top ρ k)).linear_preimage Complex.imLm)).segment_subset
      ⟨⟨le_rfl, (sub_pos.1 step).le⟩, first.le, le_max_left ..⟩
      ⟨⟨(sub_pos.1 step).le, le_rfl⟩, second, le_max_right ..⟩ h
  --> box : ∀ {z : ℂ}, z ∈ segment ℝ (vertex ρ k) (vertex ρ (k + 1)) → z ∈ ⇑Complex.reLm ⁻¹' Set.Icc (Complex.reLm (vertex ρ k)) (Complex.reLm (vertex ρ (k + 1))) ∩ ⇑Complex.imLm ⁻¹' Set.Icc 0 (thin_top ρ k)
  refine ae_leg.mono fun z h => ?_
  --> z : ℂ
  --> h : z ∈ segment ℝ (vertex ρ k) (vertex ρ (k + 1)) ∨ (starRingEnd ℂ) z ∈ segment ℝ (vertex ρ k) (vertex ρ (k + 1))
  obtain h | h := h.imp box box <;> simp [vertex] at h <;> constructor <;>
    grind [Nat.cast_nonneg (α := ℝ) (thin_run k)]

/-- The Gram matrix of the poles on a leg is `thin_overlap`. -/
theorem hasGram : HasGram (leg ρ k) fun n m => thin_overlap ρ k n.1 n.2 m.1 m.2 := by
  intro n hn m hm
  --> n : ℕ × ℕ;  hn : n ∈ poles;  m : ℕ × ℕ;  hm : m ∈ poles
  --> ⊢ Integrable (fun z => (z - ↑(pole n))⁻¹ * (starRingEnd ℂ) (z - ↑(pole m))⁻¹) (leg ρ k) ∧ ∫ (z : ℂ), (fun z => (z - ↑(pole n))⁻¹ * (starRingEnd ℂ) (z - ↑(pole m))⁻¹) z ∂leg ρ k = ↑((fun n m => thin_overlap ρ k n.1 n.2 m.1 m.2) n m)
  obtain ⟨-, step, cross⟩ := (H.routes ρ hρ).2 k hk
  --> step : 0 < thin_step ρ k 0;  cross : ∀ i < thin_count, ∀ s < 2, 0 < |thin_cross ρ k i s|
  have le {n} (hn : n ∈ poles) := le_of_abs_le (H.abs_pole_le hn)
  --> le : ∀ {n : ℕ × ℕ}, n ∈ poles → pole n ≤ move_longest
  have log {n k} (hn : n ∈ poles) (hk) := log_eq_thin_log (z := vertex ρ k - pole n)
    (by simpa [vertex] using H.rise_pos_or (k := k) hρ hk (le hn))
  --> log : ∀ {n : ℕ × ℕ} {k : ℕ}, n ∈ poles → k ≤ thin_legs → Complex.log (vertex ρ k - ↑(pole n)) = { re := thin_log 0 (vertex ρ k - ↑(pole n)).re (vertex ρ k - ↑(pole n)).im, im := thin_log 1 (vertex ρ k - ↑(pole n)).re (vertex ρ k - ↑(pole n)).im }
  refine ((H.avoidsReals hρ hk).integral_poles (le hn) (le hm)
    (D := ⟨thin_step ρ k 0 * (pole n - pole m), thin_cross ρ k n.1 n.2 + thin_cross ρ k m.1 m.2⟩)
    (fun e => ?_) ?_).imp_right (·.trans (congrArg _ ?_))
  -- The denominator could vanish only for equal poles, at which the leg would then point.
  --> e : { re := thin_step ρ k 0 * (pole n - pole m), im := thin_cross ρ k n.1 n.2 + thin_cross ρ k m.1 m.2 } = 0
  --> ⊢ False
  · injection e with re im
    --> re : thin_step ρ k 0 * (pole n - pole m) = 0
    --> im : thin_cross ρ k n.1 n.2 + thin_cross ρ k m.1 m.2 = 0
    refine (cross _ (mem_poles.1 hm).1 _ (mem_poles.1 hm).2).ne' ?_
    --> ⊢ |thin_cross ρ k m.1 m.2| = 0
    simpa [thin_cross,
      show thin_pole n.1 n.2 = pole m by simpa [step.ne', sub_eq_zero] using re] using im
  --> ⊢ (vertex ρ (k + 1) - vertex ρ k) * (starRingEnd ℂ) (vertex ρ k - ↑(pole m)) - (starRingEnd ℂ) (vertex ρ (k + 1) - vertex ρ k) * (vertex ρ k - ↑(pole n)) = { re := thin_step ρ k 0 * (pole n - pole m), im := thin_cross ρ k n.1 n.2 + thin_cross ρ k m.1 m.2 }
  · rw [vertex_sub]; /-> ⊢ { re := thin_step ρ k 0, im := thin_step ρ k 1 } * … - (starRingEnd ℂ) { re := thin_step ρ k 0, im := thin_step ρ k 1 } * (vertex ρ k - ↑(pole n)) = … -/ apply Complex.ext <;> simp [vertex, thin_cross] <;> ring
  --> x✝ : ∫ (z : ℂ), (fun z => (z - ↑(pole n))⁻¹ * (starRingEnd ℂ) (z - ↑(pole m))⁻¹) z ∂legMeasure (vertex ρ k) (vertex ρ (k + 1)) = ↑((Complex.log (vertex ρ (k + 1) - ↑(pole n)) - Complex.log (vertex ρ k - ↑(pole n)) - (starRingEnd ℂ) (Complex.log (vertex ρ (k + 1) - ↑(pole m)) - Complex.log (vertex ρ k - ↑(pole m)))) / { re := thin_step ρ k 0 * (pole n - pole m), im := thin_cross ρ k n.1 n.2 + thin_cross ρ k m.1 m.2 }).re
  --> ⊢ ((Complex.log (vertex ρ (k + 1) - ↑(pole n)) - Complex.log (vertex ρ k - ↑(pole n)) - (starRingEnd ℂ) (Complex.log (vertex ρ (k + 1) - ↑(pole m)) - Complex.log (vertex ρ k - ↑(pole m)))) / { re := thin_step ρ k 0 * (pole n - pole m), im := thin_cross ρ k n.1 n.2 + thin_cross ρ k m.1 m.2 }).re = … n m
  · rw [log hn hk, log hn hk.le, log hm hk, log hm hk.le]
    simp [Complex.div_re, thin_overlap, thin_turn, vertex]
    ring

end

/-- **The difference of the rules** for `T d d`. The first argument of `T` is the length in the
known factor, and the second is that in the entire one. On leg `k`, the comb must be at most `N k`
times a function `g` with the root mean square `a k`. -/
theorem norm_difference_le {T : ℝ → ℂ → ℂ} {g : ℂ → ℂ} {a N : ℕ → ℝ}
    (hT : ∀ d, Differentiable ℂ (T d)) (even : ∀ d z, T d (-z) = T (-d) z)
    (h : ∀ k < thin_legs, NormLe (leg ρ k) g (a k) ∧
      ∀ᵐ z ∂leg ρ k, InBox ρ k z → 0 ≤ N k ∧ ‖comb (fun n => T (pole n) z) z‖ ≤ ‖g z‖ * N k) :
    ‖difference fun d => T d d‖ ≤ ∑ k ∈ range thin_legs, thin_reach ρ k * (a k * N k) := by
  have length (i hi) := H.length i (mem_range.1 hi)
  -- Apply Cauchy's estimate to `z² T (d, z)`, with the weights divided by `d²`.
  --> length : ∀ i ∈ range thin_count, 0 < thin_length i ∧ thin_length i ≤ move_longest
  refine le_of_eq_of_le (congrArg _ (sum_congr rfl fun i hi => ?_))
    ((norm_sum_le_polygon (G := fun i z => thin_residue i * z ^ 2 * T (thin_length i) z)
      (z := vertex ρ) (by fun_prop) (f := fun z => z ^ 2 * comb (fun n => T (pole n) z) z)
      (fun i hi => (abs_of_pos (length i hi).1).trans_le (length i hi).2)
      (by simp [vertex, H.start]) ((H.routes ρ hρ).2 0 H.legs_pos).1 (H.routes ρ hρ).1
      (fun k => H.avoidsReals hρ) fun z => ?_).trans (sum_le_sum fun k hk => ?_))
  --> i : ℕ;  hi : i ∈ range thin_count
  --> ⊢ ↑(thin_volume i) * (fun d => T d ↑d) (thin_length i) = ↑(thin_residue i) * ↑(thin_length i) ^ 2 * T (thin_length i) ↑(thin_length i)
  · simp [thin_residue, (length i hi).1.ne']
  --> z : ℂ
  --> ⊢ ∑ i ∈ range thin_count, (↑(thin_residue i) * z ^ 2 * T (thin_length i) z / (z - ↑(thin_length i)) + ↑(thin_residue i) * (-z) ^ 2 * T (thin_length i) (-z) / (z - ↑(-thin_length i))) = z ^ 2 * comb (fun n => T (pole n) z) z
  · rw [comb, mul_sum, poles, sum_product]
    --> ⊢ … = ∑ x ∈ range thin_count, ∑ y ∈ range 2, z ^ 2 * (tooth (x, y) z * T (pole (x, y)) z)
    exact sum_congr rfl fun i _ => by simp [sum_range_succ, tooth, pole, thin_pole, even]; /-> i : ℕ;  x✝ : i ∈ range thin_count  ⊢ … + ↑(thin_residue i) * z ^ 2 * T (-thin_length i) z / (z + ↑(thin_length i)) = z ^ 2 * (↑(thin_residue i) * (z - ↑(thin_length i))⁻¹ * T (thin_length i) z) + z ^ 2 * (↑(thin_residue i) * (z + ↑(thin_length i))⁻¹ * T (-thin_length i) z) -/ ring
  -- On each leg, the mean modulus is at most the norm.
  --> k : ℕ;  hk : k ∈ range thin_legs
  --> ⊢ ‖vertex ρ (k + 1) - vertex ρ k‖ / π * ∫ (ζ : ℂ), ‖ζ ^ 2 * comb (fun n => T (pole n) ζ) ζ‖ ∂legMeasure (vertex ρ k) (vertex ρ (k + 1)) ≤ thin_reach ρ k * (a k * N k)
  obtain ⟨⟨norm, le⟩, box⟩ := And.intro (h k (mem_range.1 hk)) (H.ae_inBox hρ (mem_range.1 hk))
  --> box : ∀ᵐ (z : ℂ) ∂leg ρ k, InBox ρ k z;  norm : NormLe (leg ρ k) g (a k)
  --> le : ∀ᵐ (z : ℂ) ∂leg ρ k, InBox ρ k z → 0 ≤ N k ∧ ‖comb (fun n => T (pole n) z) z‖ ≤ ‖g z‖ * N k
  have size : NormLe (leg ρ k) (fun _ => N k) (N k) :=
    .of_bound (by fun_prop) ((box.mp le).mono fun _ h => (Complex.norm_of_nonneg h.1).le)
  --> size : NormLe (leg ρ k) (fun x => ↑(N k)) (N k)
  rw [thin_reach, mul_div_right_comm, mul_assoc, vertex_sub, Complex.norm_eq_sqrt_sq_add_sq]
  --> ⊢ √({ re := thin_step ρ k 0, im := thin_step ρ k 1 }.re ^ 2 + { re := thin_step ρ k 0, im := thin_step ρ k 1 }.im ^ 2) / π * … ≤ √(thin_step ρ k 0 ^ 2 + thin_step ρ k 1 ^ 2) / π * (((↑(thin_run (k + 1)) / 4) ^ 2 + thin_top ρ k ^ 2) * (a k * N k))
  grw [← norm.integral_norm_mul_le size, ← integral_const_mul (_ + _)]
  --> ⊢ … ≤ … * ∫ (a : ℂ), … * ‖g a * ↑(N k)‖ ∂leg ρ k
  refine mul_le_mul_of_nonneg_left (integral_mono_of_nonneg (.of_forall fun _ => norm_nonneg _)
    ((norm.integrable_mul size).norm.const_mul _) ?_) (by positivity)
  --> ⊢ (fun ζ => …) ≤ᵐ[…] fun a => …
  filter_upwards [le, box] with z le box
  --> z : ℂ;  le : InBox ρ k z → 0 ≤ N k ∧ ‖comb (fun n => T (pole n) z) z‖ ≤ ‖g z‖ * N k
  --> box : InBox ρ k z
  --> ⊢ ‖z ^ 2 * comb (fun n => T (pole n) z) z‖ ≤ ((↑(thin_run (k + 1)) / 4) ^ 2 + thin_top ρ k ^ 2) * ‖g z * ↑(N k)‖
  grw [norm_mul, (le box).2, ← box.re.2, ← box.im]
  --> ⊢ ‖z ^ 2‖ * (‖g z‖ * N k) ≤ (|z.re| ^ 2 + |z.im| ^ 2) * ‖g z * ↑(N k)‖
  simp [Complex.sq_norm, Complex.normSq_apply, ← sq, abs_of_nonneg (le box).1]

end CombChecks

end Jellium.Sharp.Thin

end

end Jellium.Upper.Sharp.Thinning.Comb

section Jellium.Upper.Sharp.Thinning.Differences

/-!
# What the shells miss, in momentum space

The energy is a Fourier integral of the correlation, but we can bound only the density matrix. The
two differ by a constant, which acts on the total charge. So it drops out in the end, though not for
the tips or the cloud alone.

We define the error `energyDifference` for any part `σ` of our charge, and for any potential that
moves with the other dipole `B` and has the transform `G`. Its definition is in momentum space,
where it is easy to add up the parts. The theorems `energyDifference_eq` and
`integral_kernelOf_mul_joint` take it to real space, where we can bound it.
-/

open MeasureTheory Real Numerics Jellium.Math Jellium.Kick Jellium.Growth Jellium.Dipoles
open scoped Shortcuts

noncomputable section

namespace Jellium.Sharp.Thin

variable (A B : Dipole) (σ : Charge) (G : Space → ℂ)

/-- The density matrix of two dipoles that are far apart. -/
abbrev distant : ℂ := 2 * (coherence dataPhase A * coherence dataPhase B)

/-- The fine rule less the shells, for the charge `σ` of our dipole times the transform of its
correlation with `B`. The argument consists of our axis and the wave vector. -/
def waveDifference (x : Dir × Space) : ℂ :=
  difference fun d => correlationWave (centred (d • x.1)) B x.2 * σ (d • x.1) x.2

/-- The fine rule less the shells, for the total of the charge `σ` times the `distant` density
matrix, in the mean over our axis. -/
def distantDifference : ℂ := difference fun d => ∫ n, distant (centred (d • n)) B * σ (d • n) 0 ∂𝕊

/-- The fine rule less the shells, for the energy of the charge `σ` in a potential with the
transform `G`, times the whole density matrix. We integrate over the distance from `B`, and average
over our axis. -/
def energyDifference : ℂ :=
  ∫ x, G x.2 * waveDifference B σ x ∂(𝕊).prod volume + G 0 * distantDifference B σ

variable {σ G}

/-- Parseval's formula for the density matrix, whose constant part sees only the integral `G 0` of
the potential. -/
theorem integral_kernelOf_mul_joint (hc : Continuous G) (hi : Integrable G)
    (hK : Integrable (kernelOf G <| -·)) :
    ∫ r, kernelOf G (-r) = G 0 ∧
    ∫ r, kernelOf G (-r) * joint (ofDipole A) (ofDipole ((r, r) + B)) =
      (∫ q, G q * correlationWave A B q) + G 0 * distant A B := by
  -- The first claim is Fourier's inversion formula at the origin.
  have total : ∫ r, kernelOf G (-r) = G 0 := by
    have e := hat_hat_of_integrable hc hi
      ((hK.comp_neg.const_mul ((2 * π) ^ 3)).congr (by simp [kernelOf])) 0
    --> e : hat (hat G) 0 = ↑((2 * π) ^ 3) * G (-0)
    rw [hat] at e
    --> e : ∫ (x : Space), fourierWave 0 x * hat G x = ↑((2 * π) ^ 3) * G (-0)
    simp only [fourierWave_comm 0, fourierWave_zero, one_mul] at e
    --> e : ∫ (x : Space), hat G x = ↑((2 * π) ^ 3) * G (-0)
    rw [integral_neg_eq_self]
    --> ⊢ ∫ (x : Space), kernelOf G x = G 0
    simp [kernelOf, integral_const_mul, e]
  have hΓ := isCorrelation_data.family.integrable (A, B)
  --> hΓ : Integrable (fun r => correlation dataPhase ((r, r) + (A, B).1) (A, B).2) volume
  obtain ⟨-, _, le⟩ := isCorrelation_data.isBdd
  --> w✝ : ℝ;  le : ∀ (x : Dipole × Dipole), ‖correlation dataPhase x.1 x.2‖ ≤ w✝
  simp only [joint_ofDipole, coherence_translate, mul_add, ← isCorrelation_data.shift]
  --> ⊢ … ∧ ∫ (r : Space), kernelOf G (-r) * correlation dataPhase ((-r, -r) + A) B + kernelOf G (-r) * (2 * (coherence dataPhase A * coherence dataPhase B)) = …
  rw [integral_add (hK.mul_bdd hΓ.comp_neg.1 (.of_forall fun _ => le (_, _))) (hK.mul_const _),
    integral_mul_const, total, ← integral_neg_eq_self]
  --> ⊢ G 0 = G 0 ∧ (∫ (x : Space), kernelOf G (- -x) * correlation dataPhase ((- -x, - -x) + (A, B).1) (A, B).2) + G 0 * … = …
  simp only [neg_neg, correlationWave, kernelOf, mul_assoc _ (hat _ _),
    mul_left_comm (G _) _ (hat _ _), integral_const_mul, integral_hat_mul hi hΓ, and_self]

variable (hσ : σ.Bdd)
include hσ

/-- The Coulomb energy exists at each length `d`. -/
theorem integrable_coulomb (d : ℝ) :
    Integrable
      (fun x => coulombHat x.2 * (correlationWave (centred (d • x.1)) B x.2 * σ (d • x.1) x.2))
      ((𝕊).prod volume) := by
  obtain ⟨_, C, le⟩ := hσ
  --> measurable✝ : Measurable fun p => σ p.1 p.2;  C : ℝ;  le : ∀ (x : Space × Space), ‖σ x.1 x.2‖ ≤ C
  refine (((isCorrelation_data.family.comp (fun n : Dir => (centred (d • n), B))).integrable_prod
    (μ := 𝕊) (c := fun n => σ (d • n)) (by fun_prop) (integrable_const C)
    fun _ _ => le (_, _)).const_mul ((((2 * π) ^ 3)⁻¹ : ℝ) : ℂ)).congr (.of_forall fun _ => ?_)
  --> x✝ : Dir × Space
  --> ⊢ (fun x => ↑((2 * π) ^ 3)⁻¹ * (↑(coulombHat x.2) * σ (d • ↑x.1) x.2 * hat (fun r => correlation dataPhase ((r, r) + (centred (d • ↑x.1), B).1) (centred (d • ↑x.1), B).2) x.2)) x✝ = … x✝
  simp only [correlationWave, kernelOf]
  --> ⊢ ↑((2 * π) ^ 3)⁻¹ * (↑(coulombHat x✝.2) * σ (d • ↑x✝.1) x✝.2 * hat (fun r => correlation dataPhase ((r, r) + centred (d • ↑x✝.1)) B) x✝.2) = ↑(coulombHat x✝.2) * (↑((2 * π) ^ 3)⁻¹ * hat (fun r => correlation dataPhase ((r, r) + centred (d • ↑x✝.1)) B) x✝.2 * σ (d • ↑x✝.1) x✝.2)
  ring

theorem integrable_waveDifference :
    Integrable (fun x => coulombHat x.2 * waveDifference B σ x) ((𝕊).prod volume) := by
  simpa only [difference_const_mul, waveDifference] using
    (integral_difference (integrable_coulomb B hσ)).1

theorem measurable_wave (d : ℝ) :
    Measurable fun x : Dir × Space => correlationWave (centred (d • x.1)) B x.2 * σ (d • x.1) x.2 :=
  ((isBdd_correlationWave.comp fun x : Dir × Space => ((centred (d • x.1), B), x.2)).mul
    (hσ.comp fun x : Dir × Space => (d • x.1.1, x.2))).measurable

/-- If `Ψ x` is the integral over the wave vector for the dipole `x`, with its constant term, then
`energyDifference` is the difference of the rules for the mean of `Ψ`. This is Fubini's theorem. -/
theorem energyDifference_eq {Ψ : Space → ℂ} {b : Space → ℝ} (hG : Measurable G) (hb : Integrable b)
    (le : ∀ x q, ‖G q * σ x q‖ ≤ b q)
    (e : ∀ x, Ψ x =
      (∫ q, G q * σ x q * correlationWave (centred x) B q) + G 0 * σ x 0 * distant (centred x) B) :
    energyDifference B σ G = difference fun d => ∫ n, Ψ (d • n) ∂𝕊 := by
  obtain ⟨-, C, hC⟩ := isBdd_correlationWave
  --> C : ℝ;  hC : ∀ (x : (Dipole × Dipole) × Space), ‖correlationWave x.1.1 x.1.2 x.2‖ ≤ C
  have hi (d) := ((hb.comp_snd 𝕊).const_mul C).mono'
    ((hG.fun_comp measurable_snd).fun_mul (measurable_wave B hσ d)).aestronglyMeasurable
    (.of_forall fun x => by rw [mul_left_comm]; /-> d : ℝ;  x : Dir × Space  ⊢ ‖correlationWave (centred (d • ↑x.1)) B x.2 * (G x.2 * σ (d • ↑x.1) x.2)‖ ≤ C * b x.2 -/ exact norm_mul_le_of_le (hC ((_, _), _)) (le ..))
  --> hi : ∀ (d : ℝ), Integrable (fun i => G i.2 * (correlationWave (centred (d • ↑i.1)) B i.2 * σ (d • ↑i.1) i.2)) (𝕊.prod volume)
  simp only [energyDifference, waveDifference, distantDifference, ← difference_const_mul,
    (integral_difference hi).2, ← difference_add]
  --> ⊢ (difference fun d => ∫ (x : Dir × Space), G x.2 * (correlationWave (centred (d • ↑x.1)) B x.2 * σ (d • ↑x.1) x.2) ∂𝕊.prod volume + G 0 * ∫ (n : Dir), distant (centred (d • ↑n)) B * σ (d • ↑n) 0 ∂𝕊) = …
  refine congrArg _ (funext fun d => ?_)
  --> d : ℝ  ⊢ … = ∫ (n : Dir), Ψ (d • ↑n) ∂𝕊
  have far : Integrable (fun n : Dir => distant (centred (d • n)) B) 𝕊 := by
    simp only [distant, ← sub_eq_of_eq_add' (joint_ofDipole _ _)]
    --> ⊢ Integrable (fun n => joint (ofDipole (centred (d • ↑n))) (ofDipole B) - correlation dataPhase (centred (d • ↑n)) B) 𝕊
    exact .sub (integrable_dir (by unfold ofDipole centred; /-> ⊢ Continuous fun n => joint (ofSpace (2⁻¹ • d • ↑n, -(2⁻¹ • d • ↑n)).1, ofSpace (2⁻¹ • d • ↑n, -(2⁻¹ • d • ↑n)).2) (ofSpace B.1, ofSpace B.2) -/ fun_prop))
      (integrable_of_isBdd (isCorrelation_data.isBdd.comp fun n : Dir => (centred (d • n), B)))
  rw [integral_prod _ (hi d), ← integral_const_mul,
    ← integral_add (hi d).integral_prod_left
      (((hσ.comp fun n : Dir => (d • n.1, 0)).integrable_mul far).const_mul _)]
  --> ⊢ ∫ (a : Dir), (∫ (y : Space), G (a, y).2 * (correlationWave (centred (d • ↑(a, y).1)) B (a, y).2 * σ (d • ↑(a, y).1) (a, y).2)) + G 0 * (distant (centred (d • ↑a)) B * σ (d • ↑a, 0).1 (d • ↑a, 0).2) ∂𝕊 = ∫ (n : Dir), Ψ (d • ↑n) ∂𝕊
  simp only [e, mul_assoc (G _), mul_comm (σ _ _)]

end Jellium.Sharp.Thin

end

end Jellium.Upper.Sharp.Thinning.Differences

section Jellium.Upper.Sharp.Quadrature.Rotations

/-!
# Rotations by an imaginary angle

Such a rotation stretches the plane in which it acts, and gives each point an imaginary part along
its circle. So turning all four ends back lowers the complex dipole, and lifts the real one.

The *height* of a complex point is the length of its imaginary part. If the angle has the hyperbolic
sine `S`, then a real point at the distance `ρ` from the axis gets the height `S ρ`.
`IsRotationGenerator` describes the generator `K` of these rotations, which takes the cross product
with their axis.

## Main statement

* `IsRotationGenerator.exists_frame`: what turning back does to the heights and the gaps.
-/

open Real Jellium.Math
open scoped RealInnerProductSpace

namespace Jellium.Sharp.Grid

/-- `K` generates the rotations about some axis. So `‖K x‖` is the distance from that axis. -/
structure IsRotationGenerator (K : Space →ₗ[ℝ] Space) : Prop where
  skew (x y : Space) : ⟪K x, y⟫ = -⟪x, K y⟫
  cube (x : Space) : K (K (K x)) = -K x

/-- Seen along the axis, the angle between `x` and `y` has at most the sine `s`. -/
def HasSine (K : Space →ₗ[ℝ] Space) (s : ℝ) (x y : Space) : Prop := |⟪x, K y⟫| ≤ s * (‖K x‖ * ‖K y‖)

/-- The point `p` comes from a real one, by a rotation with a nonnegative imaginary angle. The
number `l` is the hyperbolic tangent of that angle. -/
def IsTurned (K : Space →ₗ[ℝ] Space) (p : ComplexPoint) : Prop :=
  ∃ l ∈ Set.Icc (0 : ℝ) 1, p.im = l • K p.re

/-- The real gap of two points has at most the component `m` along either imaginary part. -/
def Leans (m : ℝ) (p q : ComplexPoint) : Prop :=
  ∀ y, y = p.im ∨ y = q.im → |⟪(p - q).re, y⟫| ≤ m * ‖y‖

variable {K : Space →ₗ[ℝ] Space} {p : ComplexPoint}

@[simp] theorem re_neg_point : (-p).re = -p.re := rfl
@[simp] theorem im_neg_point : (-p).im = -p.im := rfl

theorem IsTurned.neg (h : IsTurned K p) : IsTurned K (-p) := by simpa [IsTurned] using h

theorem IsTurned.norm_le (h : IsTurned K p) : ‖p.im‖ ≤ ‖K p.re‖ := by
  obtain ⟨l, mem, e⟩ := h
  --> l : ℝ;  mem : l ∈ Set.Icc 0 1;  e : p.im = l • K p.re
  grw [e, norm_smul_of_nonneg mem.1, mem.2, one_mul]

/-- A translation by a complex distance. -/
theorem isRigid_sub (z : ℂ) (x : Space) : IsRigid (· - z • ofSpace x) :=
  isRigid_flow (g := fun z p => p - z • ofSpace x) (by fun_prop)
    (fun t => ⟨.vaddConst ℝ (-(t • x)), fun y => by ext; simp [ofSpace, sub_eq_add_neg]⟩) z

/-- The rotations in the plane of two coordinates. -/
theorem exists_swirl (V : Space ≃ₗᵢ[ℝ] Space) {i j : Fin 3} (ne : i ≠ j) :
    ∃ K, IsRotationGenerator K ∧ (∀ x y, ⟪x, K y⟫ = V y i * V x j - V y j * V x i) ∧
      ∀ x, ‖K x‖ ^ 2 = V x i ^ 2 + V x j ^ 2 := by
  let K : Space →ₗ[ℝ] Space :=
    ⟨⟨fun x => V.symm (V x i • .single j 1 - V x j • .single i 1), fun _ _ => by simp; /-> x✝¹ x✝ : Space  ⊢ ((V x✝¹).ofLp i + (V x✝).ofLp i) • V.symm (EuclideanSpace.single j 1) - ((V x✝¹).ofLp j + (V x✝).ofLp j) • V.symm (EuclideanSpace.single i 1) = (V x✝¹).ofLp i • V.symm (EuclideanSpace.single j 1) - (V x✝¹).ofLp j • V.symm (EuclideanSpace.single i 1) + ((V x✝).ofLp i • V.symm (EuclideanSpace.single j 1) - (V x✝).ofLp j • V.symm (EuclideanSpace.single i 1)) -/ module⟩,
      fun _ _ => by simp; /-> x✝¹ : ℝ;  x✝ : Space  ⊢ (x✝¹ * (V x✝).ofLp i) • V.symm (EuclideanSpace.single j 1) - (x✝¹ * (V x✝).ofLp j) • V.symm (EuclideanSpace.single i 1) = x✝¹ • ((V x✝).ofLp i • V.symm (EuclideanSpace.single j 1) - (V x✝).ofLp j • V.symm (EuclideanSpace.single i 1)) -/ module⟩
  have inner (x y) : ⟪x, K y⟫ = V y i * V x j - V y j * V x i := by
    simp [← V.inner_map_map x, K, inner_sub_right, inner_smul_right,
      EuclideanSpace.inner_single_right]
  refine ⟨K, ⟨fun x y => by rw [real_inner_comm, inner, inner]; ring, fun x => ?_⟩, inner,
    fun x => ?_⟩
  --> x : Space  ⊢ K (K (K x)) = -K x
  · simp [K, ne, ne.symm]; /-> ⊢ -((V x).ofLp i • V.symm (EuclideanSpace.single j 1)) + (V x).ofLp j • V.symm (EuclideanSpace.single i 1) = (V x).ofLp j • V.symm (EuclideanSpace.single i 1) - (V x).ofLp i • V.symm (EuclideanSpace.single j 1) -/ module
  --> x : Space
  · rw [← real_inner_self_eq_norm_sq, inner]; /-> ⊢ (V x).ofLp i * (V (K x)).ofLp j - (V x).ofLp j * (V (K x)).ofLp i = (V x).ofLp i ^ 2 + (V x).ofLp j ^ 2 -/ simp [K, ne, ne.symm, sq]

namespace IsRotationGenerator

variable (h : IsRotationGenerator K) {S : ℝ}
include h

theorem neg : IsRotationGenerator (-K) := ⟨by simp [h.skew], by simp [h.cube]⟩

theorem inner_self (x : Space) : ⟪x, K x⟫ = 0 := by linarith [h.skew x x, real_inner_comm x (K x)]

theorem norm_twice (x : Space) : ‖K (K x)‖ = ‖K x‖ := by
  simp only [norm_eq_sqrt_real_inner, h.skew (K x), h.cube, inner_neg_right, neg_neg]

theorem abs_inner_le (x y : Space) : |⟪x, K y⟫| ≤ ‖K x‖ * ‖K y‖ := by
  simpa [h.skew, h.cube, h.norm_twice] using abs_real_inner_le_norm (K x) (K (K y))

/-- Rodrigues's formula about the point `o`, for the angle whose sine is `-i S`. -/
theorem exists_rotation (S : ℝ) (o : Space) :
    ∃ g, IsRigid g ∧
      ∀ p, (g (ofSpace o + p)).re = p.re + (1 - √(1 + S ^ 2)) • K (K p.re) + S • K p.im ∧
        (g (ofSpace o + p)).im = p.im + (1 - √(1 + S ^ 2)) • K (K p.im) - S • K p.re := by
  let L (p : ComplexPoint) : ComplexPoint := ∑ j, p j • ofSpace (K (.single j 1))
  have parts (p) : (L p).re = K p.re ∧ (L p).im = K p.im := by
    simp only [L, Fin.sum_univ_three, ComplexPoint.re_add, ComplexPoint.im_add,
      ComplexPoint.re_smul_ofSpace, ComplexPoint.im_smul_ofSpace, ← map_smul, ← map_add]
    --> ⊢ K ((p 0).re • EuclideanSpace.single 0 1 + (p 1).re • EuclideanSpace.single 1 1 + (p 2).re • EuclideanSpace.single 2 1) = K p.re ∧ K ((p 0).im • EuclideanSpace.single 0 1 + (p 1).im • EuclideanSpace.single 1 1 + (p 2).im • EuclideanSpace.single 2 1) = K p.im
    constructor <;> congr 1 <;> ext i <;> fin_cases i <;> simp [ComplexPoint.re, ComplexPoint.im]
  have scale (z : ℂ) (p : ComplexPoint) :
      (z • p).re = z.re • p.re - z.im • p.im ∧ (z • p).im = z.re • p.im + z.im • p.re := ⟨rfl, rfl⟩
  have flow := isRigid_flow (g := fun z p => p + (1 - z.cos) • L (L p) + z.sin • L p) (by fun_prop)
    (fun t => ⟨(((1 + (1 - cos t) • (K * K) + sin t • K).isometryOfInner fun x y => by
      --> t : ℝ;  x y : Space
      --> ⊢ ⟪(1 + (1 - cos t) • (K * K) + sin t • K) x, (1 + (1 - cos t) • (K * K) + sin t • K) y⟫ = ⟪x, y⟫
      simp [inner_add_left, inner_add_right, inner_smul_left, inner_smul_right, h.skew, h.cube]
      --> ⊢ ⟪x, y⟫ + (1 - cos t) * ⟪x, K (K y)⟫ + -(sin t * ⟪x, K y⟫) + (1 - cos t) * (⟪x, K (K y)⟫ + -((1 - cos t) * ⟪x, K (K y)⟫) + sin t * ⟪x, K y⟫) + sin t * (⟪x, K y⟫ + -((1 - cos t) * ⟪x, K y⟫) + -(sin t * ⟪x, K (K y)⟫)) = ⟪x, y⟫
      linear_combination -⟪x, K (K y)⟫ * sin_sq_add_cos_sq t).toLinearIsometryEquiv
      rfl).toAffineIsometryEquiv, fun x => by
        --> t : ℝ;  x : Space
        --> ⊢ ofSpace x + (1 - Complex.cos ↑t) • L (L (ofSpace x)) + Complex.sin ↑t • L (ofSpace x) = ofSpace ((((1 + (1 - cos t) • (K * K) + sin t • K).isometryOfInner ⋯).toLinearIsometryEquiv ⋯).toAffineIsometryEquiv x)
        apply ComplexPoint.ext <;>
          simp [scale, parts, Complex.cos_ofReal_re, Complex.sin_ofReal_re]⟩)
  --> flow : ∀ (z : ℂ), IsRigid fun p => p + (1 - Complex.cos z) • L (L p) + Complex.sin z • L p
  refine ⟨_, (flow (-(arsinh S * .I))).comp (isRigid_sub 1 o), fun p => ?_⟩
  --> p : ComplexPoint
  --> ⊢ (((fun p => p + (1 - Complex.cos (-(↑(arsinh S) * Complex.I))) • L (L p) + Complex.sin (-(↑(arsinh S) * Complex.I)) • L p) ∘ fun x => x - 1 • ofSpace o) (ofSpace o + p)).re = … ∧ (((fun p => p + (1 - Complex.cos (-(↑(arsinh S) * Complex.I))) • L (L p) + Complex.sin (-(↑(arsinh S) * Complex.I)) • L p) ∘ fun x => x - 1 • ofSpace o) (ofSpace o + p)).im = …
  simp [scale, parts, Complex.cos_mul_I, Complex.sin_mul_I, Complex.sinh_ofReal_re,
    Complex.cosh_ofReal_re, ← sub_eq_add_neg]

/-- **Turning back** about `o`, by the imaginary angle with the hyperbolic sine `S`. We claim the
new height of a turned point, a lower bound on the real gap of two such points, and a bound on the
component of that gap along their imaginary parts. -/
theorem exists_frame (hS : 0 ≤ S) (o : Space) :
    ∃ g, IsRigid g ∧
      ∀ p, IsTurned K p → ‖(g (ofSpace o + p)).im‖ = |√(1 + S ^ 2) * ‖p.im‖ - S * ‖K p.re‖| ∧
        ∀ q, IsTurned K q →
          ‖(p - q).re‖ - S * ‖(p - q).im‖ ≤ ‖(g (ofSpace o + p) - g (ofSpace o + q)).re‖ ∧
          ∀ s ≥ 0, HasSine K s p.re q.re →
            Leans (√(1 + S ^ 2) * max ‖K p.re‖ ‖K q.re‖ * s) (g (ofSpace o + p))
              (g (ofSpace o + q)) := by
  obtain ⟨g, frame, e⟩ := h.exists_rotation S o
  --> g : ComplexPoint → ComplexPoint;  frame : IsRigid g
  --> e : ∀ (p : ComplexPoint), (g (ofSpace o + p)).re = p.re + (1 - √(1 + S ^ 2)) • K (K p.re) + S • K p.im ∧ (g (ofSpace o + p)).im = p.im + (1 - √(1 + S ^ 2)) • K (K p.im) - S • K p.re
  have square := sq_sqrt (show 0 ≤ 1 + S ^ 2 by positivity)
  --> square : √(1 + S ^ 2) ^ 2 = 1 + S ^ 2
  have le : S ≤ √(1 + S ^ 2) := le_sqrt_of_sq_le (by simp)
  set C := √(1 + S ^ 2)
  -- The imaginary part of a turned point keeps to the direction of its circle.
  --> ⊢ ∃ g, IsRigid g ∧ ∀ (p : ComplexPoint), IsTurned K p → ‖(g (ofSpace o + p)).im‖ = |C * ‖p.im‖ - S * ‖K p.re‖| ∧ ∀ (q : ComplexPoint), IsTurned K q → … ∧ ∀ s ≥ 0, HasSine K s p.re q.re → Leans (C * max ‖K p.re‖ ‖K q.re‖ * s) (g (ofSpace o + p)) (g (ofSpace o + q))
  have im {p : ComplexPoint} {l : ℝ} (hp : p.im = l • K p.re) :
      (g (ofSpace o + p)).im = (C * l - S) • K p.re := by
    simp only [e, hp, map_smul, h.cube]; /-> ⊢ l • K p.re + (1 - C) • l • -K p.re - S • K p.re = (C * l - S) • K p.re -/ module
  have lean {p q s R} (hp : IsTurned K p) (hq : IsTurned K q) (hs : 0 ≤ s)
      (sine : HasSine K s p.re q.re) (hR : ‖K p.re‖ ≤ R) :
      |⟪(g (ofSpace o + p) - g (ofSpace o + q)).re, (g (ofSpace o + q)).im⟫| ≤
        C * R * s * ‖(g (ofSpace o + q)).im‖ := by
    obtain ⟨⟨l, ⟨l₀, l₁⟩, hp⟩, m, -, hq⟩ := And.intro hp hq
    --> l : ℝ;  hp : p.im = l • K p.re;  l₀ : 0 ≤ l;  l₁ : l ≤ 1;  m : ℝ;  hq : q.im = m • K q.re
    have inner : ⟪(g (ofSpace o + p) - g (ofSpace o + q)).re, K q.re⟫ =
        (C - S * l) * ⟪p.re, K q.re⟫ := by
      simp [e, hp, hq, inner_sub_left, inner_add_left, inner_smul_left, h.skew, h.cube,
        h.inner_self]
      --> ⊢ ⟪p.re, K q.re⟫ + -((1 - C) * ⟪p.re, K q.re⟫) + -(S * (l * ⟪p.re, K q.re⟫)) = (C - S * l) * ⟪p.re, K q.re⟫
      ring
    grw [im hq, inner_smul_right, inner, abs_mul, abs_mul, id (α := _ ≤ _) sine, hR, norm_smul,
      show |C - S * l| ≤ C from abs_le.2 ⟨by nlinarith, by nlinarith⟩]
    --> ⊢ |C * m - S| * (C * (s * (R * ‖K q.re‖))) ≤ C * R * s * (‖C * m - S‖ * ‖K q.re‖)
    · exact le_of_eq (by rw [norm_eq_abs]; /-> ⊢ |C * m - S| * (C * (s * (R * ‖K q.re‖))) = C * R * s * (|C * m - S| * ‖K q.re‖) -/ ring)
    --> ⊢ 0 ≤ s * (R * ‖K q.re‖)
    · have := (norm_nonneg _).trans hR; /-> this : 0 ≤ R -/ positivity
  refine ⟨g, frame, fun p hp => ⟨?_, fun q hq => ⟨?_, fun s hs sine => ?_⟩⟩⟩
  --> p : ComplexPoint;  hp : IsTurned K p  ⊢ ‖(g (ofSpace o + p)).im‖ = |C * ‖p.im‖ - S * ‖K p.re‖|
  · obtain ⟨l, ⟨l₀, -⟩, hp⟩ := hp
    --> l : ℝ;  hp : p.im = l • K p.re;  l₀ : 0 ≤ l
    simp [im hp, hp, norm_smul, abs_of_nonneg l₀, ← mul_assoc, ← sub_mul]
  --> p : ComplexPoint;  hp : IsTurned K p;  q : ComplexPoint;  hq : IsTurned K q
  --> ⊢ ‖(p - q).re‖ - S * ‖(p - q).im‖ ≤ ‖(g (ofSpace o + p) - g (ofSpace o + q)).re‖
  · -- The stretch only widens a gap.
    have wider (x) : ‖x‖ ≤ ‖x + (1 - C) • K (K x)‖ := le_of_sq_le_sq (by
      --> x : Space  ⊢ ‖x‖ ^ 2 ≤ ‖x + (1 - C) • K (K x)‖ ^ 2
      rw [norm_add_sq_real, inner_smul_right, norm_smul, h.norm_twice, mul_pow, norm_eq_abs, sq_abs]
      --> ⊢ ‖x‖ ^ 2 ≤ ‖x‖ ^ 2 + 2 * ((1 - C) * ⟪x, K (K x)⟫) + (1 - C) ^ 2 * ‖K x‖ ^ 2
      linear_combination sq_nonneg (S * ‖K x‖) - ‖K x‖ ^ 2 * square +
        2 * (C - 1) * (h.skew x (K x) - real_inner_self_eq_norm_sq (K x))) (norm_nonneg _)
    obtain ⟨⟨l, -, hp⟩, m, -, hq⟩ := And.intro hp hq
    --> l : ℝ;  hp : p.im = l • K p.re;  m : ℝ;  hq : q.im = m • K q.re
    have flat : ‖K (p - q).im‖ = ‖(p - q).im‖ := by
      simpa [hp, hq] using h.norm_twice (l • p.re - m • q.re)
    grw [wider (p - q).re, ← flat, ← norm_smul_of_nonneg hS, norm_sub_le_norm_add]
    --> ⊢ ‖(p - q).re + (1 - C) • K (K (p - q).re) + S • K (p - q).im‖ ≤ ‖(g (ofSpace o + p) - g (ofSpace o + q)).re‖
    exact (congrArg norm
      (by simp only [ComplexPoint.re_sub, ComplexPoint.im_sub, e, map_sub]; module)).le
  --> p : ComplexPoint;  hp : IsTurned K p;  q : ComplexPoint;  hq : IsTurned K q;  s : ℝ;  hs : s ≥ 0
  --> sine : HasSine K s p.re q.re
  · rintro _ (rfl | rfl)
    --> ⊢ |⟪(g (ofSpace o + p) - g (ofSpace o + q)).re, (g (ofSpace o + p)).im⟫| ≤ C * max ‖K p.re‖ ‖K q.re‖ * s * ‖(g (ofSpace o + p)).im‖
    · simpa only [ComplexPoint.re_sub, inner_sub_left, abs_sub_comm] using lean hq hp hs
        (by rwa [HasSine, real_inner_comm, h.skew, abs_neg, mul_comm ‖_‖]) (le_max_right ..)
    --> ⊢ |⟪(g (ofSpace o + p) - g (ofSpace o + q)).re, (g (ofSpace o + q)).im⟫| ≤ C * max ‖K p.re‖ ‖K q.re‖ * s * ‖(g (ofSpace o + q)).im‖
    · exact lean hp hq hs sine (le_max_left ..)

end IsRotationGenerator

end Jellium.Sharp.Grid

end Jellium.Upper.Sharp.Quadrature.Rotations

section Jellium.Upper.Sharp.Thinning.Hinge

/-!
# The density matrix along the routes

Our bound on the density matrix, its *size*, is large only where an end of our dipole nearly meets
an end of the other one. These two ends form a *hinge*. As our axis turns about it, the two free
ends seldom meet as well. So the mean size is far below the largest.

Our dipole has a complex length on leg `k` of route `ρ`, and its ends have the real parts `X` and
`Y`. The other one has the real ends `x` and `y`, and its length is in class `j`. Distances that are
natural numbers count quarters of the unit of length, and *level* `l` has the gaps from
`length_level l` to the next.

## Main statements

* `HingeChecks.belowSize`: the density matrix is at most `thin_size`.
* `BelowSize.le_hinged` and `axisMeanLe_hinged`: its mean about a hinge.
* `HingeChecks.meanIntegralLe_ball`: its norm over the axes and a ball of positions, on route 0.
-/

open MeasureTheory Real Finset Metric Numerics Jellium.Math Jellium.Kick Jellium.Growth
open scoped Shortcuts ComplexConjugate

noncomputable section

namespace Jellium.Sharp.Thin

/-- The assertions of `Sizes.py`, and those that it imports. -/
structure HingeChecks : Prop extends CombChecks where
  fine : LengthChecks
  /-- Class 0 contains the length 0. -/
  point : thin_least 0 = 0
  classes : ∀ i < thin_count,
    thin_least (thin_class i) / 4 ≤ thin_length i ∧ thin_length i ≤ thin_most (thin_class i) / 4
  routes_pos : 0 < thin_routes
  /-- On route 0, our two ends have equal heights. -/
  even : ∀ k < thin_legs, thin_lift 0 k 1 = thin_lift 0 k 0
  /-- The heights of our ends add up to at least that of the leg. The last two heights bound them
  after the common lift, and the chart bounds the hole between them. -/
  sites : ∀ ρ < thin_routes, ∀ k < thin_legs, (∀ which < 5, thin_lift ρ k which < strip_heights) ∧
    thin_top ρ k ≤ thin_height ρ k 0 + thin_height ρ k 1 ∧
    |thin_height ρ k 2 + thin_height ρ k 0| ≤ thin_height ρ k 3 ∧
    |thin_height ρ k 2 - thin_height ρ k 1| ≤ thin_height ρ k 4 ∧ thin_chart ρ k < strip_charts ∧
    strip_chart_function (thin_chart ρ k) = 0 ∧ thin_top ρ k ≤ strip_chart_height (thin_chart ρ k)

/-- The length of a real dipole lies in class `j`. -/
def OfClass (j : ℕ) (B : Dipole) : Prop :=
  dist B.1 B.2 ∈ Set.Icc (thin_least j / 4 : ℝ) (thin_most j / 4)

/-- `u` is below the size for leg `k` and class `j`, at the real positions `X`, `Y` and `x`, `y` of
two dipoles. The second one is reversed unless `e = 0`. -/
structure BelowSize (ρ k j e : ℕ) (u : ℂ) (X Y x y : Space) : Prop where
  /-- The real length of our dipole belongs to leg `k`. -/
  first : dist X Y ∈ Set.Icc (thin_run k / 4 : ℝ) (thin_run (k + 1) / 4)
  second : OfClass j (x, y)
  /-- Any lower bounds on the four gaps give a bound on `u`. -/
  le {xx yy xy yx : ℕ} : xx / 4 ≤ dist X x → yy / 4 ≤ dist Y y → xy / 4 ≤ dist X y →
    yx / 4 ≤ dist Y x →
    ‖u‖ ≤ if e = 0 then thin_size ρ k j xx yy xy yx else thin_size ρ k j xy yx xx yy

/-- A bound on the power `p` of the size, as a falling step function of the gap between the free
ends. The hinge is at end `e` of the other dipole and in level `l`, and no other gap is below
`floor`. -/
def hinged (p ρ k j e floor l : ℕ) (gap : ℝ) : ℝ :=
  letI size (m) := |thin_hinged ρ k j e floor l m| ^ p
  size length_levels + ∑ m ∈ range length_levels,
    max (size m - size (m + 1)) 0 * if gap < length_level (m + 1) / 4 then 1 else 0

/-- The least of the three gaps between the dipoles, apart from that between `X` and `x`. -/
abbrev otherGaps (X Y x y : Space) : ℝ := min (dist Y y) (min (dist X y) (dist Y x))

/-- In the mean over the axes, the integral of `f` is at most `a`. -/
def MeanIntegralLe (f : Dir → Space → ℝ) (a : ℝ) : Prop :=
  ∃ v, AxisMeanLe v a ∧ ∀ n, IntegralLe (f n) (v n)

variable {p ρ k j e floor l : ℕ} {u z : ℂ} {X Y x y : Space} {B : Dipole} {a b w R : ℝ}

/-! ### Means about a hinge -/

theorem InBox.mirror (h : InBox ρ k z) : InBox ρ k (conj z) ∧ InBox ρ k (-conj z) := by
  constructor <;> exact ⟨h.route, h.leg, by simpa using h.re, by simpa using h.im⟩

theorem OfClass.swap (h : OfClass j B) : OfClass j B.swap := by rwa [OfClass, dist_comm] at h

theorem OfClass.shift (h : OfClass j B) (r : Space) : OfClass j ((r, r) + B) := by
  simpa [OfClass] using h

theorem BelowSize.flip (h : BelowSize ρ k j 0 u X Y x y) : BelowSize ρ k j 1 u X Y y x :=
  ⟨h.first, h.second.swap, fun a b c d => h.le c d a b⟩

/-- If `X` and `x` form a hinge in level `l`, then `hinged` bounds the size, since the triangle
inequality keeps the other ends apart. -/
theorem BelowSize.le_hinged (h : BelowSize ρ k j e u X Y x y) (start : length_level 0 = 0)
    (gap : length_level l / 4 ≤ dist X x ∧ dist X x < length_level (l + 1) / 4)
    (low : floor / 4 ≤ otherGaps X Y x y) : ‖u‖ ^ p ≤ hinged p ρ k j e floor l (dist Y y) := by
  have sub {a b : ℕ} {r : ℝ} (pos : 0 ≤ r) (le : a / 4 ≤ r + b / 4) : (a - b : ℕ) / 4 ≤ r := by
    obtain h | h := le_total a b
    --> h : a ≤ b
    exacts [by simpa [Nat.sub_eq_zero_of_le h], by rw [Nat.cast_sub h]; /-> h : b ≤ a  ⊢ (↑a - ↑b) / 4 ≤ r -/ linarith]
  have max {a b : ℕ} {r : ℝ} := max_rec' (a := a) (b := b) fun n : ℕ => n / 4 ≤ r
  --> max : ∀ {a b : ℕ} {r : ℝ}, ↑a / 4 ≤ r → ↑b / 4 ≤ r → ↑(Max.max a b) / 4 ≤ r
  simp only [le_min_iff] at low
  --> low : ↑floor / 4 ≤ dist Y y ∧ ↑floor / 4 ≤ dist X y ∧ ↑floor / 4 ≤ dist Y x
  obtain ⟨⟨_, _⟩, ⟨_, _⟩, _, _⟩ :=
    And.intro h.first <| And.intro h.second (abs_le.1 (dist_dist_dist_le X Y x y))
  --> left✝² : ↑(thin_run k) / 4 ≤ dist X Y;  right✝² : dist X Y ≤ ↑(thin_run (k + 1)) / 4
  --> left✝¹ : ↑(thin_least j) / 4 ≤ dist (x, y).1 (x, y).2
  --> right✝¹ : dist (x, y).1 (x, y).2 ≤ ↑(thin_most j) / 4
  --> left✝ : -(dist X x + dist Y y) ≤ dist X Y - dist x y
  --> right✝ : dist X Y - dist x y ≤ dist X x + dist Y y
  refine le_steps (M := (|thin_hinged ρ k j e floor l ·| ^ p)) start dist_nonneg fun m hm =>
    pow_le_pow_left₀ (norm_nonneg _) (le_trans ?_ (le_abs_self _)) p
  --> m : ℕ;  hm : InLevel m (dist Y y)  ⊢ ‖u‖ ≤ thin_hinged ρ k j e floor l m
  refine h.le gap.1
    (max hm.1 (max low.1 (sub dist_nonneg (max (sub (by positivity) ?_) (sub (by positivity) ?_)))))
    (max low.2.1 (sub dist_nonneg ?_)) (max low.2.2 (sub dist_nonneg ?_)) <;>
    linarith [dist_triangle_left x y X, dist_triangle_right X Y x]

/-- Only a small cap of axes brings our free end near a given point `y`. So the mean of `hinged` is
at most `thin_mean`. -/
theorem axisMeanLe_hinged (hw : thin_run k / 4 ≤ |w|) (y : Space) :
    AxisMeanLe
      (fun n => hinged p ρ k j e floor l (dist (w • n.1) y)) (thin_mean p ρ k j e floor l) :=
  .add (.const _) <| .sum _ fun m =>
    have h : MeasurableSet {n : Dir | dist (w • n.1) y < length_level (m + 1) / 4} :=
      measurableSet_lt (by fun_prop) measurable_const
    .const_mul ⟨(integrable_const 1).indicator h, (integral_indicator_one h).trans_le
      (iteInduction (measureReal_dist_lt_le hw · y) fun _ => measureReal_le_one)⟩ (le_max_right ..)

namespace MeanIntegralLe

variable {f g : Dir → Space → ℝ}

theorem add :
    MeanIntegralLe f a → MeanIntegralLe g b → MeanIntegralLe (fun n r => f n r + g n r) (a + b)
  | ⟨_, h, le⟩, ⟨_, h', le'⟩ => ⟨_, h.add h', fun n => (le n).add (le' n)⟩

/-- Fubini's theorem, for a weight times a bounded function. -/
theorem of_means {ω : Space → ℝ} (hω : Integrable ω) (hf : Measurable ↿f)
    (bdd : ∀ n r, ‖f n r‖ ≤ b) (h : IntegralLe (fun r => ω r * ∫ n, f n r ∂𝕊) a) :
    MeanIntegralLe (fun n r => ω r * f n r) a := by
  obtain ⟨G, hG, le, total⟩ := h
  --> G : Space → ℝ;  hG : Integrable G volume
  --> le : ∀ (t : Space), (fun r => ω r * ∫ (n : Dir), f n r ∂𝕊) t ≤ G t;  total : ∫ (t : Space), G t ≤ a
  have both := (hω.comp_snd 𝕊).mul_bdd hf.aestronglyMeasurable (.of_forall fun _ => bdd ..)
  --> both : Integrable (fun x => ω x.2 * ↿f x) (𝕊.prod volume)
  exact ⟨_, ⟨both.integral_prod_left,
      (integral_integral_swap both).trans_le ((integral_mono both.integral_prod_right hG
        fun r => (integral_const_mul (ω r) _).trans_le (le r)).trans total)⟩,
    fun n => .of_eq (hω.mul_bdd hf.of_uncurry_left.aestronglyMeasurable (.of_forall (bdd n))) rfl⟩

end MeanIntegralLe

theorem integral_indicator_of_bounded {S : Set Space} (hS : MeasurableSet S) (h : S ⊆ ball 0 R) :
    Integrable (S.indicator fun _ => a) ∧ ∫ r, S.indicator (fun _ => a) r = volume.real S * a :=
  ⟨(integrableOn_const (measure_ne_top_of_subset h measure_ball_ne_top)).integrable_indicator hS,
    integral_indicator_const a hS⟩

/-- The integral of the squared size, where `X` and `x` are near, and nearer than other ends. -/
theorem meanIntegralLe_hinge {F : Dir → Space → ℂ} {X Y : Dir → Space} (start : length_level 0 = 0)
    (axis : ∀ n, Y n = X n + w • n)
    (h : ∀ n r, BelowSize 0 k j e (F n r) (X n) (Y n) (r + x) (r + y)) :
    MeanIntegralLe (fun n r =>
        if dist (X n) (r + x) < length_level thin_near_levels / 4 ∧
            dist (X n) (r + x) ≤ otherGaps (X n) (Y n) (r + x) (r + y) then
          ‖F n r‖ ^ 2 else 0)
      (∑ l ∈ range thin_near_levels,
        max (thin_ball (length_level (l + 1) / 4) - thin_ball (length_level l / 4)) 0 *
          thin_mean 2 0 k j e (length_level l) l) := by
  have hw : thin_run k / 4 ≤ |w| := by simpa [axis, Dir.norm_smul] using (h .up 0).first.1
  -- Level `l` is a spherical layer about the hinge. It contributes its volume times the mean.
  let S (l) : Set Space := ball 0 (length_level (l + 1) / 4) \ ball 0 (length_level l / 4)
  let f (l) (n : Dir) (r : Space) :=
    hinged 2 0 k j e (length_level l) l (dist (w • n.1) (r + (y - x)))
  have pos (l n r) : 0 ≤ f l n r := by unfold f hinged; /-> ⊢ 0 ≤ (fun m => |thin_hinged 0 k j e (length_level l) l m| ^ 2) length_levels + ∑ m ∈ range length_levels, max ((fun m => |thin_hinged 0 k j e (length_level l) l m| ^ 2) m - (fun m => |thin_hinged 0 k j e (length_level l) l m| ^ 2) (m + 1)) 0 * if dist (w • ↑n) (r + (y - x)) < ↑(length_level (m + 1)) / 4 then 1 else 0 -/ positivity
  have each (l) : MeanIntegralLe (fun n r => (S l).indicator 1 r * f l n r)
      (max (thin_ball (length_level (l + 1) / 4) - thin_ball (length_level l / 4)) 0 *
        thin_mean 2 0 k j e (length_level l) l) := by
    have shell {a} := integral_indicator_of_bounded (S := S l) (a := a)
      (measurableSet_ball.diff measurableSet_ball) Set.sdiff_subset
    --> shell : ∀ {a : ℝ}, Integrable ((S l).indicator fun x => a) volume ∧ ∫ (r : Space), (S l).indicator (fun x => a) r = volume.real (S l) * a
    have mean (r) : ∫ n, f l n r ∂𝕊 ≤ _ := (axisMeanLe_hinged hw _).2
    --> mean : ∀ (r : Space), ∫ (n : Dir), f l n r ∂𝕊 ≤ thin_mean 2 0 k j e (length_level l) l
    refine .of_means shell.1
      (.const_add (measurable_fun_sum _ fun m _ =>
        .const_mul (.ite (measurableSet_lt (by fun_prop) measurable_const) measurable_const
          measurable_const) _) _)
      (fun n r => norm_add_le_of_le le_rfl
        (norm_sum_le_of_le _ fun m _ => norm_mul_le_of_le (r₂ := 1) le_rfl (by split <;> simp)))
      ⟨_, shell.1, fun r => ?_, shell.2.trans_le
        (mul_le_mul_of_nonneg_right ?_ ((integral_nonneg (pos l · 0)).trans (mean 0)))⟩
    --> r : Space
    --> ⊢ (fun r => (S l).indicator 1 r * ∫ (n : Dir), f l n r ∂𝕊) r ≤ (S l).indicator (fun x => …) r
    · by_cases h : r ∈ S l <;> simp [h, mean]
    --> ⊢ volume.real (S l) ≤ max (thin_ball (↑(length_level (l + 1)) / 4) - thin_ball (↑(length_level l) / 4)) 0
    obtain le | le := le_total (length_level l / 4 : ℝ) (length_level (l + 1) / 4)
    --> le : ↑(length_level l) / 4 ≤ ↑(length_level (l + 1)) / 4
    · rw [measureReal_sdiff (ball_subset_ball le) measurableSet_ball measure_ball_ne_top,
        volume_real_ball_space (by positivity), volume_real_ball_space (by positivity)]
      --> ⊢ (↑(length_level (l + 1)) / 4) ^ 3 * (π * 4 / 3) - (↑(length_level l) / 4) ^ 3 * (π * 4 / 3) ≤ …
      exact le_max_left ..
    --> le : ↑(length_level (l + 1)) / 4 ≤ ↑(length_level l) / 4
    · simp [S, Set.sdiff_eq_empty.2 (ball_subset_ball le)]
  -- For each axis, we measure the position from the hinge.
  choose v mean le using each
  --> v : ℕ → Dir → ℝ
  --> mean : ∀ (l : ℕ), AxisMeanLe (v l) (max (thin_ball (↑(length_level (l + 1)) / 4) - thin_ball (↑(length_level l) / 4)) 0 * thin_mean 2 0 k j e (length_level l) l)
  --> le : ∀ (l : ℕ) (n : Dir), IntegralLe ((fun n r => (S l).indicator 1 r * f l n r) n) (v l n)
  refine ⟨_, .sum _ mean, fun n =>
    ((IntegralLe.sum fun l _ => le l n).comp_sub (X n - x)).of_le fun r => ?_⟩
  --> n : Dir;  r : Space
  --> ⊢ … n r ≤ ∑ i ∈ range thin_near_levels, (fun n r => (S i).indicator 1 r * f i n r) n (r - (X n - x))
  have term (l) (_ : l ∈ range thin_near_levels) :=
    mul_nonneg (Set.indicator_nonneg (s := S l) (f := 1) (fun _ _ => zero_le_one) (r - (X n - x)))
      (pos l n (r - (X n - x)))
  --> term : ∀ l ∈ range thin_near_levels, 0 ≤ (S l).indicator 1 (r - (X n - x)) * f l n (r - (X n - x))
  dsimp only
  --> ⊢ (if … then ‖F n r‖ ^ 2 else 0) ≤ ∑ i ∈ range thin_near_levels, (S i).indicator 1 (r - (X n - x)) * f i n (r - (X n - x))
  split_ifs with near
  swap; /-> near : ¬(dist (X n) (r + x) < ↑(length_level thin_near_levels) / 4 ∧ dist (X n) (r + x) ≤ otherGaps (X n) (Y n) (r + x) (r + y))  ⊢ 0 ≤ ∑ i ∈ range thin_near_levels, (S i).indicator 1 (r - (X n - x)) * f i n (r - (X n - x)) -/ exact sum_nonneg term
  --> near : dist (X n) (r + x) < ↑(length_level thin_near_levels) / 4 ∧ dist (X n) (r + x) ≤ otherGaps (X n) (Y n) (r + x) (r + y)
  --> ⊢ ‖F n r‖ ^ 2 ≤ ∑ i ∈ range thin_near_levels, (S i).indicator 1 (r - (X n - x)) * f i n (r - (X n - x))
  obtain ⟨l, hl, gap⟩ := exists_level start dist_nonneg near.1
  --> l : ℕ;  hl : l < thin_near_levels
  --> gap : ↑(length_level l) / 4 ≤ dist (X n) (r + x) ∧ dist (X n) (r + x) < ↑(length_level (l + 1)) / 4
  grw [← single_le_sum term (mem_range.2 hl), (h n r).le_hinged start gap (gap.1.trans near.2)]
  --> ⊢ hinged 2 0 k j e (length_level l) l (dist (Y n) (r + y)) ≤ (S l).indicator 1 (r - (X n - x)) * f l n (r - (X n - x))
  rw [dist_eq_norm', ← sub_sub_eq_add_sub] at gap
  --> gap : ↑(length_level l) / 4 ≤ ‖r - (X n - x)‖ ∧ ‖r - (X n - x)‖ < ↑(length_level (l + 1)) / 4
  rw [Set.indicator_of_mem (by simpa [S] using gap.symm), Pi.one_apply, one_mul]
  --> ⊢ hinged 2 0 k j e (length_level l) l (dist (Y n) (r + y)) ≤ f l n (r - (X n - x))
  exact (congrArg _ (by simp only [axis, dist_eq_norm]; abel_nf)).le

/-! ### The size at complex lengths -/

theorem thin_height_nonneg : 0 ≤ thin_height ρ k l := div_nonneg (Nat.cast_nonneg _) (by simp)

/-- The imaginary part of a point on a leg, as a fraction of the sum of the heights that our ends
may have. Each end takes this fraction of its own height. -/
def heightFraction (ρ k : ℕ) (z : ℂ) : ℝ := z.im / (thin_height ρ k 0 + thin_height ρ k 1)

namespace HingeChecks

variable (H : HingeChecks)
include H

theorem heightFraction_spec (box : InBox ρ k z) :
    |heightFraction ρ k z| ≤ 1 ∧
    (thin_height ρ k 0 + thin_height ρ k 1) * heightFraction ρ k z = z.im := by
  have le := box.im.trans (H.sites ρ box.route k box.leg).2.1
  --> le : |z.im| ≤ thin_height ρ k 0 + thin_height ρ k 1
  exact ⟨(abs_div ..).trans_le (div_le_one_of_le₀ (le.trans (le_abs_self _)) (abs_nonneg _)),
    mul_div_cancel_of_imp' fun e => abs_nonpos_iff.1 (e ▸ le)⟩

/-- **The size of the density matrix**, if our dipole has the complex length `z` along the axis `n`,
and its two ends share the imaginary part as the leg says. -/
theorem belowSize {A : ComplexEnds} {n : Dir} (box : InBox ρ k z) (hB : OfClass j B)
    (vector : A.1 - A.2 = z • ofSpace n)
    (share : A.1.im = (thin_height ρ k 0 * heightFraction ρ k z) • n) :
    BelowSize ρ k j 0 (joint A (ofDipole B)) A.1.re A.2.re B.1 B.2 := by
  obtain ⟨lt, -, first, second, hn, hole, chart⟩ := H.sites ρ box.route k box.leg
  --> lt : ∀ which < 5, thin_lift ρ k which < strip_heights
  --> first : |thin_height ρ k 2 + thin_height ρ k 0| ≤ thin_height ρ k 3
  --> second : |thin_height ρ k 2 - thin_height ρ k 1| ≤ thin_height ρ k 4
  --> hn : thin_chart ρ k < strip_charts;  hole : strip_chart_function (thin_chart ρ k) = 0
  --> chart : thin_top ρ k ≤ strip_chart_height (thin_chart ρ k)
  obtain ⟨S, small, total⟩ := And.intro H.fine.strips (H.heightFraction_spec box)
  --> S : StripChecks;  small : |heightFraction ρ k z| ≤ 1
  --> total : (thin_height ρ k 0 + thin_height ρ k 1) * heightFraction ρ k z = z.im
  have long : dist A.1.re A.2.re = |z.re| := by
    rw [dist_eq_norm, ← ComplexPoint.re_sub, vector, ComplexPoint.re_smul_ofSpace, Dir.norm_smul]
  have rest : A.2.im = (-thin_height ρ k 1 * heightFraction ρ k z) • n := by
    rw [← sub_sub_cancel A.1 A.2, vector, ComplexPoint.im_sub, ComplexPoint.im_smul_ofSpace, share,
      ← total]
    --> ⊢ (thin_height ρ k 0 * heightFraction ρ k z) • ↑n - ((thin_height ρ k 0 + thin_height ρ k 1) * heightFraction ρ k z) • ↑n = …
    module
  have high {p : ComplexPoint} {a} (which) (le : |a| ≤ thin_height ρ k which)
      (e : p.im = (a * heightFraction ρ k z) • n) (h : which < 5 := by simp) :
      AtHeight (thin_lift ρ k which) p :=
    ⟨lt _ h, by grw [e, Dir.norm_smul, abs_mul, small, mul_one, le]; /-> p : ComplexPoint;  a : ℝ;  which : ℕ;  le : |a| ≤ thin_height ρ k which;  e : p.im = (a * heightFraction ρ k z) • ↑n;  h : which < 5  ⊢ thin_height ρ k which ≤ strip_height (thin_lift ρ k which) -/ rfl⟩
  have own {which} := (abs_of_nonneg (@thin_height_nonneg ρ k which)).le
  --> own : ∀ {which : ℕ}, |thin_height ρ k which| ≤ thin_height ρ k which
  obtain ⟨hx, hy⟩ := And.intro (high 0 own share) (high 1 ((abs_neg _).trans_le own) rest)
  -- The hole between our two ends feels the whole imaginary part.
  --> hx : AtHeight (thin_lift ρ k 0) A.1;  hy : AtHeight (thin_lift ρ k 1) A.2
  have line {z} (box : InBox ρ k z) := S.extent_le_beyond (p := z • ofSpace n) (kind := 3)
    (i := 4 * thin_run k) (by simpa [Dir.norm_smul] using box.im.trans chart) hn (by simp)
    (by push_cast [ComplexPoint.re_smul_ofSpace, Dir.norm_smul]; linarith [box.re.1])
  --> line : ∀ {z : ℂ}, InBox ρ k z → extent 3 (charted (strip_chart_function (thin_chart ρ k)) (z • ofSpace ↑n).length) ≤ strip_beyond (thin_chart ρ k) 3 (4 * thin_run k)
  simp only [hole, charted, extent, Nat.reduceEqDiff, ite_false, ← dressedHole.eq_1] at line
  --> line : ∀ {z : ℂ}, InBox ρ k z → ‖dressedHole (z • ofSpace ↑n)‖ ≤ strip_beyond (thin_chart ρ k) 3 (4 * thin_run k)
  refine ⟨long ▸ box.re, hB, fun {xx yy xy yx} hxx hyy hxy hyx => ?_⟩
  -- We lift all four ends, which changes neither the lines nor the pair phases.
  --> xx yy xy yx : ℕ;  hxx : ↑xx / 4 ≤ dist A.1.re B.1;  hyy : ↑yy / 4 ≤ dist A.2.re B.2
  --> hxy : ↑xy / 4 ≤ dist A.1.re B.2;  hyx : ↑yx / 4 ≤ dist A.2.re B.1
  --> ⊢ ‖joint A (ofDipole B)‖ ≤ if 0 = 0 then thin_size ρ k j xx yy xy yx else thin_size ρ k j xy yx xx yy
  let c : ComplexPoint := (⟨0, -(thin_height ρ k 2 * heightFraction ρ k z)⟩ : ℂ) • ofSpace n
  have link {p q : ComplexPoint} {a b g : ℕ} (hp : AtHeight a (p - c)) (hq : AtHeight b (q - c))
      (h : g / 4 ≤ dist p.re q.re) :=
    S.linked_apart (d := g) hp hq (by rwa [sub_sub_sub_cancel_right])
  --> link : ∀ {p q : ComplexPoint} {a b g : ℕ}, AtHeight a (p - c) → AtHeight b (q - c) → ↑g / 4 ≤ dist p.re q.re → Linked a b (strip_apart g) (p - c) (q - c)
  have X := high (p := A.1 - c) 3 first (by simp [c, share]; /-> ⊢ (thin_height ρ k 0 * heightFraction ρ k z) • ↑n + (thin_height ρ k 2 * heightFraction ρ k z) • ↑n = ((thin_height ρ k 2 + thin_height ρ k 0) * heightFraction ρ k z) • ↑n -/ module)
  --> X : AtHeight (thin_lift ρ k 3) (A.1 - c)
  have Y := high (p := A.2 - c) 4 second (by simp [c, rest]; /-> ⊢ -((thin_height ρ k 1 * heightFraction ρ k z) • ↑n) + (thin_height ρ k 2 * heightFraction ρ k z) • ↑n = ((thin_height ρ k 2 - thin_height ρ k 1) * heightFraction ρ k z) • ↑n -/ module)
  --> Y : AtHeight (thin_lift ρ k 4) (A.2 - c)
  have U (x) := high (p := ofSpace x - c) 2 own (by simp [c])
  --> U : ∀ (x : Space), AtHeight (thin_lift ρ k 2) (ofSpace x - c)
  have le := S.norm_joint_le_terms
    (A := A.map (· - c) (· - c)) (B := (ofDipole B).map (· - c) (· - c))
    ⟨link X Y (long ▸ box.re.1), link (U _) (U _) hB.1, link X (U _) hxx, link Y (U _) hyy,
      link X (U _) hxy, link Y (U _) hyx⟩
    ⟨.congr (p := z • ofSpace n) ⟨line box, by simpa [star_ofSpace] using line box.mirror.1⟩
        (by simp [vector]),
      (S.hasLine ((S.atHeight_ofSpace B.1).sub_ofSpace B.2) hB.1).congr (by simp [ofDipole]),
      (S.hasLine (hx.sub_ofSpace B.2) hxy).congr (by simp [ofDipole]),
      (S.hasLine (hy.ofSpace_sub B.1) (.symm hyx)).congr (by simp [ofDipole])⟩
  rw [Grid.isRigid_sub _ _ _ isRelative_joint] at le
  rw [ite_eq_left rfl]
  --> ⊢ ‖joint A (ofDipole B)‖ ≤ thin_size ρ k j xx yy xy yx
  refine le.trans (sum_le_sum fun s hs =>
    (mul_le_mul_of_nonneg_left (le_abs_self _) (norm_nonneg _)).trans
      (mul_le_mul_of_nonneg_right ?_ (abs_nonneg _)))
  -- The pair phases feel the heights that our ends had before.
  --> s : ℕ;  hs : s ∈ range 2
  --> ⊢ ‖pairPhase (complexPhase s) (Prod.map (fun x => x - c) (fun x => x - c) A) (Prod.map (fun x => x - c) (fun x => x - c) (ofDipole B))‖ ≤ strip_contact s (thin_lift ρ k 0) xx * strip_contact s (thin_lift ρ k 1) yy
  have contact {c p x g} (hp : AtHeight c p) (h : Reaches (p - ofSpace x) g) :
      |(complexPhase s (ofSpace x - p)).im| ≤ _ :=
    (S.phase (hp.ofSpace_sub x) (mem_range.1 hs) 2).beyond
      ((min_le_left _ strip_last).trans h.symm.le_layerOf)
  --> contact : ∀ {c : ℕ} {p : ComplexPoint} {x : Space} {g : ℕ}, AtHeight c p → Reaches (p - ofSpace x) g → |(complexPhase s (ofSpace x - p)).im| ≤ strip_beyond (3 * c + s) 2 (min (4 * g) strip_last)
  simp only [strip_contact, strip_swell, one_ne_zero, ite_false, sub_add_cancel, Nat.cast_one,
    one_mul, pairPhase, Prod.map_fst, Prod.map_snd, sub_sub_sub_cancel_right]
  --> ⊢ ‖Complex.exp ((complexPhase s ((ofDipole B).1 - A.1) - complexPhase s ((ofDipole B).2 - A.2)) * Complex.I)‖ ≤ rexp (strip_beyond (3 * thin_lift ρ k 0 + s) 2 (min (4 * xx) strip_last)) * rexp (strip_beyond (3 * thin_lift ρ k 1 + s) 2 (min (4 * yy) strip_last))
  grw [← exp_add, ← contact hx hxx, ← contact hy hyy, ← abs_sub, ← neg_le_abs]
  --> ⊢ … ≤ rexp (-((complexPhase s (ofSpace B.1 - A.1)).im - (complexPhase s (ofSpace B.2 - A.2)).im))
  exact norm_cexp_le (Complex.mul_I_re _).le

/-- On route 0 the dipole may stay centred, and either of its ends may form the hinge. For the
second end is like the first one of the adjoint. -/
theorem belowSize_even (box : InBox 0 k z) (hB : OfClass j B) (n : Dir) :
    letI A := evenEnds (z • ofSpace n)
    BelowSize 0 k j 0 (joint A (ofDipole B)) A.1.re A.2.re B.1 B.2 ∧
    BelowSize 0 k j 0 (conj (joint A (ofDipole B))) A.2.re A.1.re B.2 B.1 := by
  have half {z} (box : InBox 0 k z) : thin_height 0 k 0 * heightFraction 0 k z = 2⁻¹ * z.im := by
    rw [← (H.heightFraction_spec box).2, thin_height, thin_height, H.even k box.leg]; /-> ⊢ strip_height (thin_lift 0 k 0) * heightFraction 0 k z = 2⁻¹ * ((strip_height (thin_lift 0 k 0) + strip_height (thin_lift 0 k 0)) * heightFraction 0 k z) -/ ring
  refine ⟨H.belowSize (n := n) box hB (by simp only [sharedEnds]; /-> ⊢ ↑2⁻¹ • z • ofSpace ↑n - (↑2⁻¹ - 1) • z • ofSpace ↑n = z • ofSpace ↑n -/ module)
    (by simp [sharedEnds_smul, half box]), ?_⟩
  --> ⊢ BelowSize 0 k j 0 ((starRingEnd ℂ) (joint (evenEnds (z • ofSpace ↑n)) (ofDipole B))) (evenEnds (z • ofSpace ↑n)).2.re (evenEnds (z • ofSpace ↑n)).1.re B.2 B.1
  simpa [← joint_star, adjointEnds, ofDipole, star_ofSpace] using
    H.belowSize (A := adjointEnds (evenEnds (z • ofSpace n))) (n := n) box.mirror.2 hB.swap
      (by simp [sharedEnds, star_ofSpace]; /-> ⊢ (2⁻¹ - 1) • (starRingEnd ℂ) z • ofSpace ↑n - 2⁻¹ • (starRingEnd ℂ) z • ofSpace ↑n = -((starRingEnd ℂ) z • ofSpace ↑n) -/ module)
      (by norm_num [sharedEnds_smul, half box.mirror.2, -star_smul])

/-- **The squared norm of the density matrix** over a ball of positions, in the mean over our axis,
on route 0. -/
theorem meanIntegralLe_ball (box : InBox 0 k z) (hB : OfClass j B) (hR : 0 ≤ R) :
    MeanIntegralLe (fun n => (ball 0 R).indicator fun r =>
        ‖joint (evenEnds (z • ofSpace n)) (ofDipole ((r, r) + B))‖ ^ 2)
      (thin_near k j + thin_far k j * thin_ball R) := by
  have posed (n r) := H.belowSize_even box (hB.shift r) n
  -- Add the integrals for the four possible hinges, and a constant on the ball.
  --> posed : ∀ (n : Dir) (r : Space), BelowSize 0 k j 0 (joint (evenEnds (z • ofSpace ↑n)) (ofDipole ((r, r) + B))) (evenEnds (z • ofSpace ↑n)).1.re (evenEnds (z • ofSpace ↑n)).2.re ((r, r) + B).1 ((r, r) + B).2 ∧ BelowSize 0 k j 0 ((starRingEnd ℂ) (joint (evenEnds (z • ofSpace ↑n)) (ofDipole ((r, r) + B)))) (evenEnds (z • ofSpace ↑n)).2.re (evenEnds (z • ofSpace ↑n)).1.re ((r, r) + B).2 ((r, r) + B).1
  have both {F X Y w x y} (axis h) :=
    (@meanIntegralLe_hinge k j 0 x y w F X Y H.fine.classes.1 axis h).add
      (meanIntegralLe_hinge H.fine.classes.1 axis fun n r => (h n r).flip)
  have ball := integral_indicator_of_bounded (a := thin_far k j) (R := R) measurableSet_ball le_rfl
  --> ball : Integrable ((Metric.ball 0 R).indicator fun x => thin_far k j) volume ∧ ∫ (r : Space), (Metric.ball 0 R).indicator (fun x => thin_far k j) r = volume.real (Metric.ball 0 R) * thin_far k j
  obtain ⟨v, mean, le⟩ := ((both (re_sharedEnds z ·) (posed · · |>.1)).add
    (both (w := z.re) (by simp [re_sharedEnds]) (posed · · |>.2))).add
    ⟨_, .const _, fun _ => .of_eq ball.1 ball.2⟩
  --> v : Dir → ℝ
  refine ⟨v, mean.mono (le_of_eq ?_), fun n => (le n).of_le fun r => ?_⟩
  · rw [thin_near, sum_range_succ, sum_range_one, volume_real_ball_space hR, ← thin_ball]; ring
  -- At each position the least gap is one of these hinges, or else all four gaps are large.
  --> n : Dir;  r : Space  ⊢ (long)
  have far (a b c d) : _ ≤ thin_far k j :=
    pow_le_pow_left₀ (norm_nonneg _) ((posed n r).1.le a b c d) 2
  have pos : 0 ≤ thin_far k j ∧
      0 ≤ ‖joint (evenEnds (z • ofSpace n)) (ofDipole ((r, r) + B))‖ ^ 2 :=
    ⟨sq_nonneg _, sq_nonneg _⟩
  simp only [Complex.norm_conj, Set.indicator, le_min_iff, Prod.fst_add, Prod.snd_add] at far ⊢
  generalize ‖joint ..‖ ^ 2 = N at far pos
  --> N : ℝ
  --> far : ↑(length_level thin_near_levels) / 4 ≤ dist (evenEnds (z • ofSpace ↑n)).1.re (r + B.1) → ↑(length_level thin_near_levels) / 4 ≤ dist (evenEnds (z • ofSpace ↑n)).2.re (r + B.2) → ↑(length_level thin_near_levels) / 4 ≤ dist (evenEnds (z • ofSpace ↑n)).1.re (r + B.2) → ↑(length_level thin_near_levels) / 4 ≤ dist (evenEnds (z • ofSpace ↑n)).2.re (r + B.1) → N ≤ thin_far k j
  --> pos : 0 ≤ thin_far k j ∧ 0 ≤ N  ⊢ (long)
  clear * - far pos
  grind (splits := 30)

end HingeChecks

end Jellium.Sharp.Thin

end

end Jellium.Upper.Sharp.Thinning.Hinge

section Jellium.Upper.Sharp.Thinning.Weights

/-!
# One norm for a whole route

Cauchy's estimate is a sum over the legs, of the norm `a` of a comb times a size `b`. But a charge
has many partial waves at each wave number, so we can't afford a quadratic form for each leg. By the
inequality of Cauchy and Schwarz,

    ∑ a b ≤ √(∑ w a²) √(∑ b² / w),

for any positive weights `w`. So one weighted sum of these forms is enough, which is the norm for
the measure `route`. This serves for all parts of the energy but the hard core.

## Main statement

* `ThinChecks.norm_difference_le_route`: the difference of the rules, by that norm.
-/

open MeasureTheory Real Finset Numerics Jellium.Math
open scoped Shortcuts

noncomputable section

namespace Jellium.Sharp.Thin

/-- The assertions of `Errors.py`, and those that it imports. -/
structure ThinChecks : Prop extends HingeChecks where
  charges : HasCharges
  /-- The Gaussians of the hard core begin with the width 0. -/
  narrow : thin_width 0 = 0
  blur_pos : 0 < thin_blur
  /-- Their widths rise, and each band has a route. Where they begin with 0, our tip stays real. -/
  bands : ∀ b < thin_bands,
    0 ≤ thin_width b ∧ thin_width b ≤ thin_width (b + 1) ∧ thin_route b + 1 < thin_routes ∧
    ∀ k < thin_legs, 0 < thin_width b ∨ thin_height (thin_route b + 1) k 0 = 0
  weights : ∀ k < thin_legs, 0 < thin_weight k
  step_pos : 0 < move_step
  count_pos : 0 < move_count
  /-- Beyond the midpoint rule for the wave number, we keep no partial waves. -/
  last : thin_degrees move_count = 0
  core : 0 ≤ thin_core_radius
  /-- The first filter changes nothing. -/
  sharp : thin_smear 0 0 = 0 ∧ thin_smear 0 1 = 0
  radii : ∀ m < thin_filters, 0 ≤ thin_radius m
  smears : ∀ m < thin_filters + 1, 0 ≤ thin_smear m 0 ∧ 0 ≤ thin_smear m 1

/-- The sum of the distributions on the legs of route 0, with the weights `thin_weight`. -/
def route : Measure ℂ := ∑ k ∈ range thin_legs, (thin_weight k).toNNReal • leg 0 k

instance : IsFiniteMeasure route := by unfold route; /-> ⊢ IsFiniteMeasure (∑ k ∈ range thin_legs, (thin_weight k).toNNReal • leg 0 k) -/ infer_instance

namespace ThinChecks

variable (H : ThinChecks)
include H

theorem tube_pos : 0 < thin_tube := mul_pos two_pos H.charges.low.κ_pos

theorem rate_pos : 0 < thin_rate := div_pos (pow_pos H.blur_pos 2) four_pos

theorem integral_route {E : Type} [NormedAddCommGroup E] [NormedSpace ℝ E] {f : ℂ → E}
    (h : ∀ k < thin_legs, Integrable f (leg 0 k)) :
    Integrable f route ∧
    ∫ z, f z ∂route = ∑ k ∈ range thin_legs, thin_weight k • ∫ z, f z ∂leg 0 k :=
  have each (k hk) := (h k (mem_range.1 hk)).smul_measure_nnreal (c := (thin_weight k).toNNReal)
  ⟨integrable_finsetSum_measure.2 each,
    (integral_finsetSum_measure each).trans
      (sum_congr rfl fun k hk => by simp [NNReal.smul_def, (H.weights k (mem_range.1 hk)).le])⟩

theorem hasGram_route :
    HasGram route fun n m =>
      ∑ k ∈ range thin_legs, thin_weight k * thin_overlap 0 k n.1 n.2 m.1 m.2 := fun n hn m hm =>
  have each (k hk) := H.hasGram (k := k) H.routes_pos hk n hn m hm
  (H.integral_route (each · · |>.1)).imp_right
    (·.trans (by push_cast; /-> ⊢ ∑ k ∈ range thin_legs, thin_weight k • ∫ (z : ℂ), (z - ↑(pole n))⁻¹ * (starRingEnd ℂ) (z - ↑(pole m))⁻¹ ∂leg 0 k = ∑ x ∈ range thin_legs, ↑(thin_weight x) * ↑(thin_overlap 0 x n.1 n.2 m.1 m.2) -/ exact sum_congr rfl fun k hk => congrArg _ (each k (mem_range.1 hk)).2))

/-- The triangle inequality for a comb, which uses no cancellation. So `u` may change the phases of
its teeth. The values for length `i` have at most the root mean square `ε i` over the axis. -/
theorem normLe_teeth {u : ℂ → ℂ} {f : ℕ × ℕ → Dir → ℂ} {ε : ℕ → ℝ} (hu : Measurable u)
    (e : ∀ z, ‖u z‖ = ‖z‖) (h : ∀ m ∈ poles, NormLe 𝕊 (f m) (ε m.1)) :
    NormLe (route.prod 𝕊) (fun p => ∑ m ∈ poles, u (tooth m p.1) * f m p.2)
      (∑ i ∈ range thin_count, thin_gain i * ε i) :=
  (NormLe.sum fun m hm => normLe_tensor
    ((H.hasGram_route.normLe_tooth hm).of_le
      (hu.comp (measurable_tooth (n := m))).aestronglyMeasurable zero_le_one (by simp [e]))
    (h m hm)).mono
    (by simp only [poles, sum_product, thin_gain, sum_mul, one_mul, le_rfl])

/-- **The difference of the rules** for `T d d`, by one norm along route 0. On leg `k`, the comb
must be at most `√(N k)` times a function `g` of norm `a`. -/
theorem norm_difference_le_route {T : ℝ → ℂ → ℂ} {g : ℂ → ℂ} {a : ℝ} {N : ℕ → ℝ}
    (hT : ∀ d, Differentiable ℂ (T d)) (even : ∀ d z, T d (-z) = T (-d) z) (hg : NormLe route g a)
    (h : ∀ᵐ z ∂route, ∀ k,
      InBox 0 k z → 0 ≤ N k ∧ ‖comb (fun n => T (pole n) z) z‖ ≤ ‖g z‖ * √(N k)) :
    ‖difference fun d => T d d‖ ≤ √(∑ k ∈ range thin_legs, thin_load k * N k) * a := by
  -- Each leg has a positive weight, so the hypotheses hold on it too.
  have part (k) (hk : k < thin_legs) : leg 0 k ≤ ((thin_weight k).toNNReal⁻¹ : NNReal) • route := by
    rw [route, smul_sum]
    --> ⊢ leg 0 k ≤ ∑ x ∈ range thin_legs, (thin_weight k).toNNReal⁻¹ • (thin_weight x).toNNReal • leg 0 x
    exact le_trans (by simp [H.weights k hk])
      (single_le_sum (fun _ _ => Measure.zero_le _) (mem_range.2 hk))
  have each (k hk) : NormLe (leg 0 k) g _ :=
    ⟨hg.memLp.of_measure_le_smul ENNReal.coe_ne_top (part k hk), le_rfl⟩
  --> each : ∀ k < thin_legs, NormLe (leg 0 k) g √(∫ (x : ℂ), ‖g x‖ ^ 2 ∂leg 0 k)
  have ae (k hk) := Measure.ae_smul_measure h _ |>.filter_mono (ae_mono (part k hk))
  --> ae : ∀ k < thin_legs, ∀ᵐ (x : ℂ) ∂leg 0 k, ∀ (k : ℕ), InBox 0 k x → 0 ≤ N k ∧ ‖comb (fun n => T (pole n) x) x‖ ≤ ‖g x‖ * √(N k)
  have pos (k hk) : 0 ≤ N k :=
    ((H.ae_inBox H.routes_pos hk).and (ae k hk)).exists.elim fun _ h => (h.2 k h.1).1
  grw [H.norm_difference_le H.routes_pos hT even fun k hk =>
      ⟨each k hk, (ae k hk).mono fun z h box => ⟨sqrt_nonneg _, (h k box).2⟩⟩,
    ← hg.le, ← sqrt_mul' _ (by positivity), (H.integral_route (each · · |>.integrable_sq)).2]
  -- The inequality of Cauchy and Schwarz, over the legs.
  --> ⊢ ∑ k ∈ range thin_legs, thin_reach 0 k * (√(∫ (x : ℂ), ‖g x‖ ^ 2 ∂leg 0 k) * √(N k)) ≤ √(… * ∑ k ∈ range thin_legs, thin_weight k • ∫ (z : ℂ), ‖g z‖ ^ 2 ∂leg 0 k)
  refine le_sqrt_of_sq_le (sum_sq_le_sum_mul_sum_of_sq_le_mul _ ?_ ?_ ?_) <;> intro k hk <;>
    obtain ⟨_, _⟩ := And.intro (H.weights k (mem_range.1 hk)) (pos k (mem_range.1 hk))
  --> k : ℕ;  hk : k ∈ range thin_legs;  left✝ : 0 < thin_weight k;  right✝ : 0 ≤ N k
  --> ⊢ 0 ≤ thin_load k * N k
  · unfold thin_load; /-> ⊢ 0 ≤ thin_reach 0 k ^ 2 / thin_weight k * N k -/ positivity
  --> k : ℕ;  hk : k ∈ range thin_legs;  left✝ : 0 < thin_weight k;  right✝ : 0 ≤ N k
  --> ⊢ 0 ≤ thin_weight k • ∫ (z : ℂ), ‖g z‖ ^ 2 ∂leg 0 k
  · positivity
  --> k : ℕ;  hk : k ∈ range thin_legs;  left✝ : 0 < thin_weight k;  right✝ : 0 ≤ N k
  --> ⊢ (thin_reach 0 k * …) ^ 2 ≤ thin_load k * N k * …
  · simp (disch := positivity) only [mul_pow, sq_sqrt, thin_load, smul_eq_mul]
    --> ⊢ thin_reach 0 k ^ 2 * ((∫ (x : ℂ), ‖g x‖ ^ 2 ∂leg 0 k) * N k) ≤ thin_reach 0 k ^ 2 / thin_weight k * N k * (thin_weight k * ∫ (x : ℂ), ‖g x‖ ^ 2 ∂leg 0 k)
    exact le_of_eq (by field)

end ThinChecks

end Jellium.Sharp.Thin

end

end Jellium.Upper.Sharp.Thinning.Weights

section Jellium.Upper.Sharp.Thinning.Hard

/-!
# The hard core between two tips

The singular part of the repulsion of two tips is a mixture of normalised Gaussians `g σ`,

    erfc (r / a) / r = ∫ σ in 0..a, 2 π σ g σ r.

Each of them holds our tip near the other one. Seen from that hinge, the energy depends on our
length only through the charge of the tip. So a single comb serves, and we can afford a route for
each *band* of widths. If our tip has the height `y`, then the Gaussian grows by `exp (y² / σ²)`. So
on the routes of the narrow ones, our far end takes most of the height.

## Main statements

* `ThinChecks.norm_difference_tip_le`: the error for one tip and one Gaussian.
* `ThinChecks.norm_energyDifference_core_le`: the error for both tips and the whole core.
-/

open MeasureTheory Real Finset Numerics Jellium.Math Jellium.Kick Jellium.Growth Jellium.Dipoles
open scoped Shortcuts ComplexConjugate

noncomputable section

namespace Jellium.Sharp.Thin

/-- The density matrix for our dipole `x`, whose first end is at the origin, averaged over the
translations of `B` with a Gaussian of width `σ`. -/
def tipFelt (σ : ℝ) (B : Dipole) (x : ComplexPoint) : ℂ := smoothedJoint σ B (0, -x) 0

/-- The transform of the hard core, as a mixture of the Gaussians up to the width `a`. -/
def coreWave (a : ℝ) (q : Space) : ℂ := ∫ σ in 0..a, (2 * π * σ * gaussian (σ ^ 2 / 4) q : ℝ)

variable {σ w a : ℝ} {ρ k j e b : ℕ} {B : Dipole} {z : ℂ}

/-! ### The core as a mixture of Gaussians -/

theorem bdd_tips : dataMove.tips.Bdd :=
  ⟨dataMove.continuous_tips.measurable, dataMove.isConfined_tips.bounded.imp fun _ h _ => h _ _⟩

/-- The hard core is the Coulomb potential, less that of a Gaussian charge of width `a`. -/
theorem coreWave_eq {q : Space} (hq : q ≠ 0) :
    coreWave a q = coulombHat q * (1 - gaussian (a ^ 2 / 4) q) := by
  rw [coreWave, intervalIntegral.integral_ofReal,
    intervalIntegral.integral_eq_sub_of_hasDerivAt
      (f := fun σ => -coulombHat q * gaussian (σ ^ 2 / 4) q) (fun σ _ => ?_)
      (Continuous.intervalIntegrable (by fun_prop) ..)]
  --> ⊢ ↑(-coulombHat q * gaussian (a ^ 2 / 4) q - -coulombHat q * gaussian (0 ^ 2 / 4) q) = …
  · simp [gaussian_zero]; /-> ⊢ -(↑(coulombHat q) * ↑(gaussian (a ^ 2 / 4) q)) + ↑(coulombHat q) = … -/ ring
  --> σ : ℝ;  x✝ : σ ∈ Set.uIcc 0 a
  --> ⊢ HasDerivAt (fun σ => -coulombHat q * gaussian (σ ^ 2 / 4) q) (2 * π * σ * gaussian (σ ^ 2 / 4) q) σ
  · exact ((((hasDerivAt_pow 2 σ).div_const 4).fun_neg.mul_const _).exp.const_mul _).congr_deriv
      (by simp only [coulombHat, gaussian]; /-> ⊢ -(4 * π / ‖q‖ ^ 2) * (rexp (-(σ ^ 2 / 4) * ‖q‖ ^ 2) * (-(↑2 * σ ^ (2 - 1) / 4) * ‖q‖ ^ 2)) = 2 * π * σ * rexp (-(σ ^ 2 / 4) * ‖q‖ ^ 2) -/ field)

/-- What the shells miss for the core is the mixture of what they miss for each Gaussian. -/
theorem energyDifference_coreWave {τ : Charge} (hτ : τ.Bdd) (ha : 0 ≤ a) (B : Dipole) :
    letI F (σ : ℝ) := (2 * π * σ : ℝ) * energyDifference B τ (gaussian (σ ^ 2 / 4) ·)
    IntervalIntegrable F volume 0 a ∧ ∫ σ in 0..a, F σ = energyDifference B τ (coreWave a) := by
  have hm : Measurable (waveDifference B τ) := by
    unfold waveDifference difference
    --> ⊢ Measurable fun x => ∑ i ∈ range thin_count, ↑(thin_volume i) * (fun d => correlationWave (centred (d • ↑x.1)) B x.2 * τ (d • ↑x.1) x.2) (thin_length i)
    exact Finset.measurable_fun_sum _ fun _ _ => (measurable_wave B hτ _).const_mul _
  have all := (integral_scales hm (integrable_waveDifference B hτ)).2.2.2.mono_measure
    (Measure.prod_mono (Measure.restrict_mono_set _ (Set.Ioc_subset_Ioi_self (a := a))) le_rfl)
  --> all : Integrable (fun p => ↑(2 * π * p.1 * gaussian (p.1 ^ 2 / 4) p.2.2) * waveDifference B τ p.2) ((volume.restrict (Set.Ioc 0 a)).prod (𝕊.prod volume))
  have zero : IntegrableOn
      (fun σ => (2 * π * σ * gaussian (σ ^ 2 / 4) 0 : ℝ) * distantDifference B τ) (.Ioc 0 a) :=
    Continuous.integrableOn_Ioc (by fun_prop)
  simp only [energyDifference, coreWave, mul_add, ← integral_const_mul, ← integral_mul_const,
    ← mul_assoc, ← Complex.ofReal_mul, intervalIntegral.integral_of_le ha,
    intervalIntegrable_iff_integrableOn_Ioc_of_le ha]
  exact ⟨all.integral_prod_left.add zero, by
    rw [integral_add all.integral_prod_left zero, integral_integral_swap all]⟩

/-! ### One Gaussian -/

/-- Suppose that `a ≤ M l` if the gap `w` is in one of the first `K` levels, and `a ≤ M K` in any
case. Then `a` is below a rising step function of `w`. -/
theorem le_rises {M : ℕ → ℝ} {K : ℕ} (start : length_level 0 = 0) (pos : 0 ≤ w) (last : a ≤ M K)
    (h : ∀ l < K, length_level l / 4 ≤ w ∧ w < length_level (l + 1) / 4 → a ≤ M l) :
    a ≤ M 0 +
      ∑ l ∈ range K, max (M (l + 1) - M l) 0 * if length_level (l + 1) / 4 ≤ w then 1 else 0 := by
  refine (show _ ∨ length_level K / 4 ≤ w ∧ _ from ?_).elim id (last.trans ·.2)
  --> ⊢ (a ≤ …) ∨ ↑(length_level K) / 4 ≤ w ∧ M K ≤ M 0 + ∑ l ∈ range K, max (M (l + 1) - M l) 0 * if ↑(length_level (l + 1)) / 4 ≤ w then 1 else 0
  clear last
  induction K with
  --> h : ∀ l < 0, ↑(length_level l) / 4 ≤ w ∧ w < ↑(length_level (l + 1)) / 4 → a ≤ M l
  --> ⊢ (a ≤ M 0 + ∑ l ∈ range 0, …) ∨ ↑(length_level 0) / 4 ≤ w ∧ M 0 ≤ M 0 + ∑ l ∈ range 0, …
  | zero => simp [start, pos]
  | succ K ih =>
    --> ih : (∀ l < K, ↑(length_level l) / 4 ≤ w ∧ w < ↑(length_level (l + 1)) / 4 → a ≤ M l) → (a ≤ M 0 + ∑ l ∈ range K, max (M (l + 1) - M l) 0 * if ↑(length_level (l + 1)) / 4 ≤ w then 1 else 0) ∨ ↑(length_level K) / 4 ≤ w ∧ M K ≤ M 0 + ∑ l ∈ range K, max (M (l + 1) - M l) 0 * if ↑(length_level (l + 1)) / 4 ≤ w then 1 else 0
    --> h : ∀ l < K + 1, ↑(length_level l) / 4 ≤ w ∧ w < ↑(length_level (l + 1)) / 4 → a ≤ M l
    --> ⊢ (a ≤ M 0 + ∑ l ∈ range (K + 1), …) ∨ ↑(length_level (K + 1)) / 4 ≤ w ∧ M (K + 1) ≤ M 0 + ∑ l ∈ range (K + 1), …
    specialize ih fun l hl => h l (by omega)
    --> ih : (a ≤ M 0 + ∑ l ∈ range K, max (M (l + 1) - M l) 0 * if ↑(length_level (l + 1)) / 4 ≤ w then 1 else 0) ∨ ↑(length_level K) / 4 ≤ w ∧ M K ≤ M 0 + ∑ l ∈ range K, max (M (l + 1) - M l) 0 * if ↑(length_level (l + 1)) / 4 ≤ w then 1 else 0
    specialize h K (by omega)
    --> h : ↑(length_level K) / 4 ≤ w ∧ w < ↑(length_level (K + 1)) / 4 → a ≤ M K
    rw [sum_range_succ]; /-> ⊢ a ≤ M 0 + ((∑ x ∈ range K, max (M (x + 1) - M x) 0 * if ↑(length_level (x + 1)) / 4 ≤ w then 1 else 0) + max (M (K + 1) - M K) 0 * if ↑(length_level (K + 1)) / 4 ≤ w then 1 else 0) ∨ ↑(length_level (K + 1)) / 4 ≤ w ∧ M (K + 1) ≤ M 0 + ((∑ x ∈ range K, max (M (x + 1) - M x) 0 * if ↑(length_level (x + 1)) / 4 ≤ w then 1 else 0) + max (M (K + 1) - M K) 0 * if ↑(length_level (K + 1)) / 4 ≤ w then 1 else 0) -/ split <;> grind

section

variable (hσ : 0 < σ)
include hσ

/-- We may move our dipole by a complex vector, if the Gaussian moves with it. -/
theorem smoothedJoint_eq_tipFelt (x y : ComplexPoint) :
    smoothedJoint σ B (x, y) x = tipFelt σ B (x - y) := by
  have := differentiable_smoothedJoint hσ B
  --> this : Differentiable ℂ fun x => smoothedJoint σ B x.1 x.2
  unfold tipFelt
  -- Both sides are entire, so real ends are enough.
  --> ⊢ smoothedJoint σ B (x, y) x = smoothedJoint σ B (0, -(x - y)) 0
  revert x
  --> ⊢ ∀ (x : ComplexPoint), smoothedJoint σ B (x, y) x = smoothedJoint σ B (0, -(x - y)) 0
  refine eq_of_ofSpace (by fun_prop) (by fun_prop) fun x => ?_
  --> x : Space  ⊢ smoothedJoint σ B (ofSpace x, y) (ofSpace x) = smoothedJoint σ B (0, -(ofSpace x - y)) 0
  revert y
  --> ⊢ ∀ (y : ComplexPoint), smoothedJoint σ B (ofSpace x, y) (ofSpace x) = smoothedJoint σ B (0, -(ofSpace x - y)) 0
  refine eq_of_ofSpace (by fun_prop) (by fun_prop) fun y => ?_
  --> y : Space
  --> ⊢ smoothedJoint σ B (ofSpace x, ofSpace y) (ofSpace x) = smoothedJoint σ B (0, -(ofSpace x - ofSpace y)) 0
  simpa [ofDipole, ofSpace_sub, show ofSpace 0 = 0 from rfl] using
    smoothedJoint_translate (σ := σ) (0, y - x) B x 0

/-- What the shells miss for both of our tips, in terms of the first one alone. The second tip is
the first one of the adjoint, in which `B` is reversed. -/
theorem energyDifference_tips (B : Dipole) :
    letI D (B) := difference fun d => conj (dataMove.kernel (d • Dir.up)) * axisMean (tipFelt σ B) d
    energyDifference B dataMove.tips (gaussian (σ ^ 2 / 4) ·) = D B + conj (D B.swap) := by
  obtain ⟨⟨_, _, le⟩, hb⟩ :=
    And.intro bdd_tips (integrable_gaussian (a := σ ^ 2 / 4) (by positivity))
  --> hb : Integrable (gaussian (σ ^ 2 / 4)) volume
  --> measurable✝ : Measurable fun p => dataMove.tips p.1 p.2
  --> le : ∀ (x : Space × Space), ‖dataMove.tips x.1 x.2‖ ≤ w✝
  rw [energyDifference_eq
    (Ψ := fun x => conj (dataMove.kernel x) * tipFelt σ B (ofSpace x) +
      dataMove.kernel x * conj (tipFelt σ B.swap (-ofSpace x))) B bdd_tips (by fun_prop)
    (hb.mul_const _) (fun x q => norm_mul_le_of_le (norm_gaussian ..).le (le (x, q))) fun x => ?_]
  --> ⊢ (difference fun d => ∫ (n : Dir), (starRingEnd ℂ) (dataMove.kernel (d • ↑n)) * tipFelt σ B (ofSpace (d • ↑n)) + dataMove.kernel (d • ↑n) * (starRingEnd ℂ) (tipFelt σ (Prod.swap B) (-ofSpace (d • ↑n))) ∂𝕊) = …
  · have hc (B) (z : ℂ) : Continuous fun n : Dir => tipFelt σ B (z • ofSpace n) := by
      have := (differentiable_smoothedJoint hσ B).continuous
      --> this : Continuous fun x => smoothedJoint σ B x.1 x.2
      unfold tipFelt; /-> ⊢ Continuous fun n => smoothedJoint σ B (0, -(z • ofSpace ↑n)) 0 -/ fun_prop
    simp +singlePass only [dataMove.kernel_smul, ofSpace_smul]
    --> ⊢ (difference fun d => ∫ (n : Dir), … * tipFelt σ B (↑d • ofSpace ↑n) + dataMove.kernel (d • ↑Dir.up) * (starRingEnd ℂ) (tipFelt σ (Prod.swap B) (-(↑d • ofSpace ↑n))) ∂𝕊) = (difference …) + (starRingEnd ℂ) (difference fun d => (starRingEnd ℂ) (dataMove.kernel (d • ↑Dir.up)) * axisMean (tipFelt σ (Prod.swap B)) ↑d)
    simp only [← neg_smul,
      integral_add (integrable_dir ((hc ..).const_mul _))
        (integrable_dir ((Complex.continuous_conj.comp' (hc ..)).const_mul _)),
      difference_add, integral_const_mul, integral_conj, ← axisMean.eq_1, axisMean_neg]
    --> ⊢ (… + difference fun d => dataMove.kernel (d • ↑Dir.up) * (starRingEnd ℂ) (axisMean (tipFelt σ (Prod.swap B)) ↑d)) = (difference fun d => … * axisMean (tipFelt σ B) ↑d) + (starRingEnd ℂ) (difference fun d => (starRingEnd ℂ) (dataMove.kernel (d • ↑Dir.up)) * …)
    simp [difference]
  -- For one real dipole, this is Parseval's formula for the Gaussian about each tip.
  --> x : Space
  --> ⊢ (starRingEnd ℂ) (dataMove.kernel x) * tipFelt σ B (ofSpace x) + dataMove.kernel x * (starRingEnd ℂ) (tipFelt σ (Prod.swap B) (-ofSpace x)) = (∫ (q : Space), ↑(gaussian (σ ^ 2 / 4) q) * dataMove.tips x q * correlationWave (centred x) B q) + ↑(gaussian (σ ^ 2 / 4) 0) * dataMove.tips x 0 * distant (centred x) B
  have vector : ofSpace x = ofSpace (centred x).1 - ofSpace (centred x).2 := by
    rw [← ofSpace_sub, centred]; congr; /-> ⊢ x = (2⁻¹ • x, -(2⁻¹ • x)).1 - (2⁻¹ • x, -(2⁻¹ • x)).2 -/ module
  have swap (A : Dipole) (p) :
      conj (smoothedJoint σ B.swap (ofSpace A.2, ofSpace A.1) (ofSpace p)) =
        smoothedJoint σ B (ofDipole A) (ofSpace p) := by
    simp [smoothedJoint, ← integral_conj, ← joint_star, adjointEnds, ofDipole, star_ofSpace,
      ← ofSpace_sub, complexGaussian_ofSpace]
  have hi (c p) := (((isBdd_correlationWave.comp fun q : Space =>
    ((centred x, B), q)).integrable_mul hb.ofReal).mul_bdd (g := (fourierWave · p))
    (by fun_prop) (.of_forall fun _ => (norm_fourierWave ..).le)).const_mul c
  --> hi : ∀ (c : ℂ) (p : Space), Integrable (fun x_1 => c * (↑(gaussian (σ ^ 2 / 4) x_1) * correlationWave ((centred x, B), x_1).1.1 ((centred x, B), x_1).1.2 ((centred x, B), x_1).2 * fourierWave x_1 p)) volume
  rw [vector, neg_sub, ← smoothedJoint_eq_tipFelt hσ, ← smoothedJoint_eq_tipFelt hσ,
    swap, ← ofDipole]
  --> ⊢ (starRingEnd ℂ) (dataMove.kernel x) * smoothedJoint σ B (ofDipole (centred x)) (ofSpace (centred x).1) + dataMove.kernel x * smoothedJoint σ B (ofDipole (centred x)) (ofSpace (centred x).2) = …
  simp only [eq_add_of_sub_eq (smoothedJoint_ofDipole _ _ _ hσ), mul_add, ← integral_const_mul]
  rw [add_add_add_comm]
  refine congrArg₂ _
      ((integral_add (hi ..) (hi ..)).symm.trans (congrArg _ (funext fun q => ?_))) ?_ <;>
    simp [Move.tips, centred, gaussian, fourierWave_comm 0, fourierWave_zero] <;> ring

/-- A Gaussian of width at most `w` has at most the weight `thin_stray (R / w)` outside the radius
`R`. -/
theorem integralLe_stray (le : σ ≤ w) (R : ℝ) :
    IntegralLe (fun r => unitGaussian σ r * if R ≤ ‖r‖ then 1 else 0) (thin_stray (R / w)) := by
  have whole : IntegralLe (fun r => unitGaussian σ r * if R ≤ ‖r‖ then 1 else 0) 1 :=
    (integralLe_unitGaussian hσ 0).of_le fun r =>
      (mul_le_of_le_one_right (unitGaussian_mem hσ r).1 (by grind)).trans
        (by simp [unitGaussian, gaussian])
  refine iteInduction (fun pos => min_rec' _ whole ?_) fun _ => whole
  --> pos : 0 < R / w  ⊢ IntegralLe … ((2 * (R / w) + 1 / (R / w)) * rexp (-(R / w) ^ 2) / √π)
  have tail := integralLe_outside (R := R / w * σ) (f := fun r => exp (-(r / σ) ^ 2) / (√π * σ) ^ 3)
    (by fun_prop) (fun _ => by positivity) fun r hr =>
      have := hr.trans_lt' (mul_pos pos hσ)
      have t := (hasDerivAt_id' r).div_const σ
      ⟨(((t.const_mul 2).fun_add ((hasDerivAt_const r 1).fun_div t (by positivity))).fun_mul
          (t.fun_pow 2).fun_neg.exp).div_const √π, by positivity,
        by norm_num; field_simp; rw [sq_sqrt pi_pos.le]; /-> r : ℝ;  hr : r ≥ R / w * σ;  this : 0 < r;  t : HasDerivAt (fun x => x / σ) (1 / σ) r  ⊢ 4 * π * r ^ 4 ≤ -(π * (σ ^ 2 * (r ^ 2 * 2 + -σ ^ 2) + -(r ^ 2 * 2 * (r ^ 2 * 2 + σ ^ 2)))) -/ nlinarith [mul_pos pi_pos (pow_pos hσ 4)]⟩
  --> tail : IntegralLe (fun x => (Set.Ici (R / w * σ)).indicator (fun r => rexp (-(r / σ) ^ 2) / (√π * σ) ^ 3) ‖x‖) ((2 * (R / w * σ / σ) + 1 / (R / w * σ / σ)) * rexp (-(R / w * σ / σ) ^ 2) / √π)
  rw [mul_div_cancel_right₀ _ hσ.ne'] at tail
  --> tail : IntegralLe … ((2 * (R / w) + 1 / (R / w)) * rexp (-(R / w) ^ 2) / √π)
  refine tail.of_le fun r => ?_
  --> r : Space
  --> ⊢ (unitGaussian σ r * if R ≤ ‖r‖ then 1 else 0) ≤ (Set.Ici (R / w * σ)).indicator (fun r => rexp (-(r / σ) ^ 2) / (√π * σ) ^ 3) ‖r‖
  split_ifs with h
  --> h : R ≤ ‖r‖
  --> ⊢ unitGaussian σ r * 1 ≤ (Set.Ici (R / w * σ)).indicator (fun r => rexp (-(r / σ) ^ 2) / (√π * σ) ^ 3) ‖r‖
  · rw [Set.indicator_of_mem (by grw [Set.mem_Ici, le, div_mul_cancel₀ _ (hσ.trans_le le).ne', h]),
      unitGaussian, gaussian]
    --> ⊢ rexp (-(σ ^ 2)⁻¹ * ‖r‖ ^ 2) / (√π * σ) ^ 3 * 1 ≤ rexp (-(‖r‖ / σ) ^ 2) / (√π * σ) ^ 3
    exact le_of_eq (by ring_nf)
  --> h : ¬R ≤ ‖r‖
  --> ⊢ unitGaussian σ r * 0 ≤ (Set.Ici (R / w * σ)).indicator (fun r => rexp (-(r / σ) ^ 2) / (√π * σ) ^ 3) ‖r‖
  · exact (mul_zero _).trans_le (Set.indicator_nonneg (fun _ _ => by positivity) _)

/-- The mean size of the density matrix `F`, if a Gaussian of width at most `a` holds the hinge
together. -/
theorem meanIntegralLe_pinned {F : Dir → Space → ℂ} {y : Space} (start : length_level 0 = 0)
    (le : σ ≤ a) (hF : Continuous ↿F)
    (h : ∀ (n : Dir) r, BelowSize (ρ + 1) k j e (F n r) 0 (w • n) r (r + y)) :
    MeanIntegralLe (fun n r => unitGaussian σ r * ‖F n r‖) (thin_pinned ρ k j e a) := by
  have sup (n r) : ‖F n r‖ ≤ thin_pin ρ k j e thin_pin_levels := by
    simpa [thin_pin] using (h n r).le (xx := 0) (yy := 0) (xy := 0) (yx := 0)
  have one : ∫ r, unitGaussian σ r = 1 :=
    integral_sub_left_eq_self (unitGaussian σ) volume 0 ▸ integral_unitGaussian hσ 0
  have hi := integrable_of_integral_eq_one one
  -- The mean over the axis is below rising steps in the gap, and each step costs a tail.
  --> hi : Integrable (unitGaussian σ) volume
  refine .of_means hi hF.norm.measurable (fun n r => (norm_norm _).trans_le (sup n r))
    (((IntegralLe.of_eq (hi.mul_const _) (by rw [integral_mul_const, one, one_mul])).add
      (.sum fun l _ => (integralLe_stray hσ le _).const_mul (le_max_right ..))).of_le fun r => ?_)
  --> r : Space
  --> ⊢ unitGaussian σ r * ∫ (n : Dir), ‖F n r‖ ∂𝕊 ≤ unitGaussian σ r * thin_pin ρ k j e 0 + ∑ i ∈ range thin_pin_levels, max (thin_pin ρ k j e (i + 1) - thin_pin ρ k j e i) 0 * (unitGaussian σ r * if ↑(length_level (i + 1)) / 4 ≤ ‖r‖ then 1 else 0)
  simp only [mul_left_comm _ (unitGaussian σ r), ← mul_sum, ← mul_add]
  --> ⊢ … ≤ unitGaussian σ r * (thin_pin ρ k j e 0 + ∑ i ∈ range thin_pin_levels, … * …)
  refine mul_le_mul_of_nonneg_left
    (le_rises start (norm_nonneg r) (Grid.mean_le_const (.of_forall (sup · r))) fun l hl gap => ?_)
    (unitGaussian_mem hσ r).1
  --> l : ℕ;  hl : l < thin_pin_levels
  --> gap : ↑(length_level l) / 4 ≤ ‖r‖ ∧ ‖r‖ < ↑(length_level (l + 1)) / 4
  --> ⊢ ∫ (n : Dir), ‖F n r‖ ∂𝕊 ≤ thin_pin ρ k j e l
  have mean := axisMeanLe_hinged (p := 1) (ρ := ρ + 1) (k := k) (j := j) (e := e) (floor := 0)
    (l := l) (w := w) (by simpa [Dir.norm_smul] using (h .up r).first.1) (r + y)
  --> mean : AxisMeanLe (fun n => hinged 1 (ρ + 1) k j e 0 l (dist (w • ↑n) (r + y))) (thin_mean 1 (ρ + 1) k j e 0 l)
  grw [thin_pin, ite_eq_left hl, ← mean.2]
  --> ⊢ ∫ (n : Dir), ‖F n r‖ ∂𝕊 ≤ ∫ (n : Dir), (fun n => hinged 1 (ρ + 1) k j e 0 l (dist (w • ↑n) (r + y))) n ∂𝕊
  exact integral_mono hasMean mean.1 fun n =>
    (pow_one _).ge.trans ((h n r).le_hinged start (by simpa) (by simp))

end

namespace ThinChecks

variable (H : ThinChecks)
include H

/-! ### The checker's bounds -/

/-- The comb of our first tips has at most the root mean square `thin_tip_rest` on a leg. The
computed charges may cancel in it, while their errors add up. -/
theorem normLe_tips (hρ : ρ + 1 < thin_routes) (hk : k < thin_legs) :
    NormLe (leg (ρ + 1) k)
      (comb fun m => conj (dataMove.kernel (pole m • Dir.up))) (thin_tip_rest ρ k) := by
  let tip (i) : ℂ := ⟨thin_tip i 0, thin_tip i 1⟩
  have gram := H.hasGram hρ hk
  --> gram : HasGram (leg (ρ + 1) k) fun n m => thin_overlap (ρ + 1) k n.1 n.2 m.1 m.2
  refine (((normLe_of_eq (gram.integral_sq_comb (mul_one 1) (conj <| tip ·))
    (by unfold comb; fun_prop)).add (.sum fun m hm =>
      (gram.normLe_tooth hm).const_mul (b := thin_tip_error m.1)
        (c := conj (dataMove.kernel (pole m • Dir.up) - tip m.1)) ?_)).mono
    (le_of_eq ?_)).congr fun z => ?_
  --> m : ℕ × ℕ;  hm : m ∈ poles
  --> ⊢ ‖(starRingEnd ℂ) (dataMove.kernel (pole m • ↑Dir.up) - tip m.1)‖ ≤ thin_tip_error m.1
  · rw [Complex.norm_conj,
      dataMove.kernel_congr (y := thin_length m.1 • Dir.up) (by simp [Dir.norm_smul, thin_pole])]
    --> ⊢ ‖dataMove.kernel (thin_length m.1 • ↑Dir.up) - tip m.1‖ ≤ thin_tip_error m.1
    exact H.charges.norm_kernel_sub_le (H.length _ (mem_poles.1 hm).1).1
  · simp [thin_tip_rest, thin_gram, tip, poles, sum_product, mul_comm (thin_tip_error _)]
  --> z : ℂ
  --> ⊢ comb (fun n => ↑(1 ^ n.2) * (starRingEnd ℂ) (tip n.1)) z + ∑ i ∈ poles, (starRingEnd ℂ) (dataMove.kernel (pole i • ↑Dir.up) - tip i.1) * tooth i z = comb (fun m => …) z
  · simp [comb, mul_sub, mul_comm]

section

variable (hb : b < thin_bands) (hσ : σ ∈ Set.Ioc (thin_width b) (thin_width (b + 1)))
  (hB : OfClass j B)
include hb hσ hB

/-- **What the shells miss for our first tip**, under a Gaussian of band `b` about end `e` of the
other dipole. That end must be at the origin. -/
theorem norm_difference_tip_le (pin : e = 0 ∧ B.1 = 0 ∨ e = 1 ∧ B.2 = 0) :
    ‖difference fun d => conj (dataMove.kernel (d • Dir.up)) * axisMean (tipFelt σ B) d‖ ≤
      thin_band b j e := by
  obtain ⟨low, -, hρ, flat⟩ := H.bands b hb
  --> low : 0 ≤ thin_width b;  hρ : thin_route b + 1 < thin_routes
  --> flat : ∀ k < thin_legs, 0 < thin_width b ∨ thin_height (thin_route b + 1) k 0 = 0
  have pos := low.trans_lt hσ.1
  --> pos : 0 < σ
  obtain ⟨_, _⟩ :=
    And.intro (differentiable_smoothedJoint pos B) (differentiable_smoothedJoint pos B).continuous
  --> left✝ : Differentiable ℂ fun x => smoothedJoint σ B x.1 x.2
  --> right✝ : Continuous fun x => smoothedJoint σ B x.1 x.2
  refine H.norm_difference_le
    (T := fun d z => conj (dataMove.kernel (d • Dir.up)) * axisMean (tipFelt σ B) z) hρ
    (fun _ => .const_mul (by unfold tipFelt; exact Grid.differentiable_mean (by fun_prop)) _)
    (by simp [axisMean_neg, dataMove.kernel_neg]) fun k hk =>
      ⟨H.normLe_tips hρ hk, .of_forall fun z box => ?_⟩
  -- The density matrix is a common factor of all teeth, so it remains to bound its mean.
  --> k : ℕ;  hk : k < thin_legs;  z : ℂ;  box : InBox (thin_route b + 1) k z  ⊢ (long)
  rw [comb_mul]
  refine have le := ?_; ⟨(norm_nonneg _).trans le, norm_mul_le_of_le le_rfl le⟩
  -- The tip takes its share of the height, which costs a factor in the Gaussian.
  --> ⊢ ‖axisMean (tipFelt σ B) z‖ ≤ rexp ((if 0 < thin_width b then thin_height (thin_route b + 1) k 0 / thin_width b else 0) ^ 2) * thin_pinned (thin_route b) k j e (thin_width (b + 1))
  let P (n : Dir) : ComplexPoint :=
    (⟨0, thin_height (thin_route b + 1) k 0 * heightFraction (thin_route b + 1) k z⟩ : ℂ) •
      ofSpace n
  have posed (n r) :=
    H.belowSize (A := (P n, P n - z • ofSpace n)) box (hB.shift r) (sub_sub_cancel ..) (by simp [P])
  --> posed : ∀ (n : Dir) (r : Space), BelowSize (thin_route b + 1) k j 0 (joint (P n, P n - z • ofSpace ↑n) (ofDipole ((r, r) + B))) (P n, P n - z • ofSpace ↑n).1.re (P n, P n - z • ofSpace ↑n).2.re ((r, r) + B).1 ((r, r) + B).2
  obtain ⟨v, mean, le⟩ :=
    meanIntegralLe_pinned (F := fun n r => joint (P n, P n - z • ofSpace n) (ofDipole ((r, r) + B)))
      (ρ := thin_route b) (k := k) (j := j) (e := e) (w := -z.re) (y := B.1 + B.2) pos
      H.fine.classes.1 hσ.2 (by unfold ofDipole; fun_prop) fun n r => by
        --> n : Dir;  r : Space
        --> ⊢ BelowSize (thin_route b + 1) k j e (joint (P n, P n - z • ofSpace ↑n) (ofDipole ((r, r) + B))) 0 (-z.re • ↑n) r (r + (B.1 + B.2))
        obtain ⟨rfl, e⟩ | ⟨rfl, e⟩ := pin
        --> e : B.1 = 0  ⊢ BelowSize (thin_route b + 1) k j 0 … 0 (-z.re • ↑n) r (r + (B.1 + B.2))
        exacts [by simpa [P, e] using posed n r, by simpa [P, e] using (posed n r).flip]
  --> v : Dir → ℝ;  mean : AxisMeanLe v (thin_pinned (thin_route b) k j e (thin_width (b + 1)))
  --> le : ∀ (n : Dir), IntegralLe ((fun n r => unitGaussian σ r * ‖joint (P n, P n - z • ofSpace ↑n) (ofDipole ((r, r) + B))‖) n) (v n)
  refine (mean.const_mul (exp_nonneg _)).norm_le fun n => ?_
  --> n : Dir  ⊢ ‖tipFelt σ B (z • ofSpace ↑n)‖ ≤ … * v n
  rw [← sub_sub_cancel (P n) (z • _), ← smoothedJoint_eq_tipFelt pos]
  --> ⊢ ‖smoothedJoint σ B (P n, P n - z • ofSpace ↑n) (P n)‖ ≤ …
  refine (norm_integral_le_integral_norm _).trans
    ((((le n).const_mul (exp_nonneg _)).of_le fun r => ?_).integral_le fun _ => norm_nonneg _)
  --> r : Space
  --> ⊢ ‖complexGaussian σ (P n - ofSpace r) * joint (P n, P n - z • ofSpace ↑n) (ofDipole ((r, r) + B))‖ ≤ … * (fun n r => unitGaussian σ r * ‖joint (P n, P n - z • ofSpace ↑n) (ofDipole ((r, r) + B))‖) n r
  rw [← mul_assoc,
    show unitGaussian σ r = unitGaussian σ ((P n).re - r) by simp [P, unitGaussian, gaussian]]
  --> ⊢ … ≤ … * unitGaussian σ ((P n).re - r) * …
  refine norm_mul_le_of_le (norm_complexGaussian_le pos ?_ r) le_rfl
  --> ⊢ ‖(P n).im‖ ≤ (if 0 < thin_width b then thin_height (thin_route b + 1) k 0 / thin_width b else 0) * σ
  have := @thin_height_nonneg (thin_route b + 1) k 0
  --> this : 0 ≤ thin_height (thin_route b + 1) k 0
  grw [ComplexPoint.im_smul_ofSpace, Dir.norm_smul, abs_mul, (H.heightFraction_spec box).1,
    ← hσ.1.le]
  --> ⊢ |thin_height (thin_route b + 1) k 0| * 1 ≤ … * thin_width b
  obtain h | h := flat k hk
  --> h : 0 < thin_width b
  exacts [by simp [h, h.ne', abs_of_nonneg this], by simp [h]]

/-- What the shells miss for both of our tips, under a Gaussian of band `b` about either end of the
other dipole. -/
theorem norm_energyDifference_gaussian_le (pin : B.1 = 0 ∨ B.2 = 0) :
    ‖energyDifference B dataMove.tips (gaussian (σ ^ 2 / 4) ·)‖ ≤
      thin_band b j 0 + thin_band b j 1 := by
  have tip {B} (hB) (e) := H.norm_difference_tip_le (j := j) (e := e) (B := B) hb hσ hB
  --> tip : ∀ {B : Dipole}, OfClass j B → ∀ (e : ℕ), e = 0 ∧ B.1 = 0 ∨ e = 1 ∧ B.2 = 0 → ‖difference fun d => (starRingEnd ℂ) (dataMove.kernel (d • ↑Dir.up)) * axisMean (tipFelt σ B) ↑d‖ ≤ thin_band b j e
  grw [energyDifference_tips ((H.bands b hb).1.trans_lt hσ.1), norm_add_le, Complex.norm_conj]
  --> ⊢ ‖(fun B => difference fun d => (starRingEnd ℂ) (dataMove.kernel (d • ↑Dir.up)) * axisMean (tipFelt σ B) ↑d) B‖ + ‖(fun B => difference fun d => (starRingEnd ℂ) (dataMove.kernel (d • ↑Dir.up)) * axisMean (tipFelt σ B) ↑d) (Prod.swap B)‖ ≤ thin_band b j 0 + thin_band b j 1
  obtain h | h := pin
  --> h : B.1 = 0
  · grw [tip hB 0 (by simpa), tip hB.swap 1 (by simpa)]
  --> h : B.2 = 0
  · grw [tip hB 1 (by simpa), tip hB.swap 0 (by simpa), add_comm]

end

/-- **What the shells miss of the hard core** between our tips and a unit charge at either end of
the other dipole. We integrate over the widths, band by band. -/
theorem norm_energyDifference_core_le (hB : OfClass j B) (pin : B.1 = 0 ∨ B.2 = 0) :
    ‖energyDifference B dataMove.tips (coreWave thin_blur)‖ ≤ thin_hard j := by
  have mix {a} (ha : 0 ≤ a) := energyDifference_coreWave bdd_tips ha B
  --> mix : ∀ {a : ℝ}, 0 ≤ a → IntervalIntegrable (fun σ => ↑(2 * π * σ) * energyDifference B dataMove.tips fun x => ↑(gaussian (σ ^ 2 / 4) x)) volume 0 a ∧ ∫ (σ : ℝ) in 0..a, (fun σ => ↑(2 * π * σ) * energyDifference B dataMove.tips fun x => ↑(gaussian (σ ^ 2 / 4) x)) σ = energyDifference B dataMove.tips (coreWave a)
  rw [← (mix H.blur_pos.le).2, ← H.narrow, thin_blur,
    ← intervalIntegral.sum_integral_adjacent_intervals fun b hb =>
      have ⟨low, le, _⟩ := H.bands b hb
      (mix low).1.symm.trans (mix (low.trans le)).1]
  --> ⊢ ‖∑ k ∈ range thin_bands, ∫ (x : ℝ) in thin_width k..thin_width (k + 1), ↑(2 * π * x) * energyDifference B dataMove.tips fun x_1 => ↑(gaussian (x ^ 2 / 4) x_1)‖ ≤ thin_hard j
  refine norm_sum_le_of_le _ fun b hb => ?_
  --> b : ℕ;  hb : b ∈ range thin_bands
  --> ⊢ ‖∫ (x : ℝ) in thin_width b..thin_width (b + 1), …‖ ≤ π * (thin_width (b + 1) ^ 2 - thin_width b ^ 2) * (thin_band b j 0 + thin_band b j 1)
  obtain ⟨low, le, -⟩ := H.bands b (mem_range.1 hb)
  --> low : 0 ≤ thin_width b;  le : thin_width b ≤ thin_width (b + 1)
  refine (intervalIntegral.norm_integral_le_of_norm_le le
    (.of_forall fun σ hσ =>
      norm_mul_le_of_le (Complex.norm_of_nonneg (by positivity [low.trans_lt hσ.1])).le
        (H.norm_energyDifference_gaussian_le (mem_range.1 hb) hσ hB pin))
    (Continuous.intervalIntegrable (by fun_prop) ..)).trans_eq ?_
  --> ⊢ ∫ (t : ℝ) in thin_width b..thin_width (b + 1), 2 * π * t * (thin_band b j 0 + thin_band b j 1) = …
  rw [intervalIntegral.integral_mul_const, intervalIntegral.integral_const_mul, integral_id]
  --> ⊢ 2 * π * (… / 2) * (thin_band b j 0 + thin_band b j 1) = π * (thin_width (b + 1) ^ 2 - thin_width b ^ 2) * (thin_band b j 0 + thin_band b j 1)
  ring

end ThinChecks

end Jellium.Sharp.Thin

end

end Jellium.Upper.Sharp.Thinning.Hard

section Jellium.Upper.Dipoles.Reach

/-!
# The `L²` norm of the Coulomb energy of two charges, outside a ball

The whole norm is given by Plancherel's theorem. Far from the charges the energy is harmonic, so it
equals its mean over a large ball, whose norm is much smaller.

We use this for the parts of a correlation that we don't calculate. By Cauchy-Schwarz, their energy
is at most their `L²` norm times this one, which we call the charges' *reach*. The first charge must
be neutral, or the norm would be infinite.

## Main statements

* `IsCharge.reach_filter`: the bound for any correlation.
* `IsCharge.reach_tube`: a better one for an analytic correlation.
* `IsCharge.reach_far`: a better one for a correlation that vanishes at short distances.
-/

open MeasureTheory Filter Topology Real Metric Jellium.Kick Jellium.Math
open Complex (I)
open scoped Shortcuts ComplexConjugate RealInnerProductSpace

namespace Jellium.Dipoles

variable {ρ ρ' : Charge} {κ C C' Δ M s X a b ε : ℝ} {K : ℕ}

/-- Correlations that vanish within the distance `X` contribute at most `a` times their norm. -/
def Reach (ρ ρ' : Charge) (X a : ℝ) : Prop :=
  ∀ ⦃f : Space × Space → Space → ℂ⦄ ⦃ε⦄, IsFamily f → (∀ n n' : Dir, NormLe volume (f (n, n')) ε) →
    (∀ p r, ‖r‖ < X → f p r = 0) → ‖coupling ρ ρ' f‖ ≤ a * ε

/-- All correlations contribute at most `a` times the root mean square of their norms. -/
def RmsReach (ρ ρ' : Charge) (a : ℝ) : Prop :=
  ∀ ⦃f : Space × Space → Space → ℂ⦄ ⦃ε : Dir × Dir → ℝ⦄ ⦃b⦄,
    IsFamily f → (∀ n n' : Dir, NormLe volume (f (n, n')) (ε (n, n'))) → NormLe 𝕊² (ε ·) b →
    ‖coupling ρ ρ' f‖ ≤ a * b

theorem RmsReach.reach (h : RmsReach ρ ρ' a) : Reach ρ ρ' X a := fun _ ε hf hε _ =>
  h (ε := fun _ => ε) hf hε (.of_bound aestronglyMeasurable_const
    (.of_forall fun p => (Complex.norm_of_nonneg (hε p.1 p.2).nonneg).le))

/-! ### The whole norm -/

/-- Bounds on the root mean square of `ρ` at the nodes of the midpoint rule, which are all the same
from node `K` on. -/
def Charge.Sizes (ρ : Charge) (Δ : ℝ) (K : ℕ) (N : ℕ → ℝ) : Prop :=
  ∀ j, NormLe heightMeasure (ρ.profile (midNode Δ j)) (N (min j K))

/-- A bound on the norm of the potential of a charge with the sizes `N`, and at most `M` in a
strip. -/
noncomputable def potentialNorm (Δ κ M : ℝ) (K : ℕ) (N : ℕ → ℝ) : ℝ :=
  √(8 * (Δ * ∑ j ∈ .range K, (N j / midNode Δ j) ^ 2 + N K ^ 2 / (Δ * K) +
    2 * π / κ * M ^ 2 * geomTail (2 * π * κ / Δ) 1))

/-- The midpoint rule for `F x / x²`, which is analytic too. Beyond `K` nodes, its bound
telescopes. -/
theorem integral_div_sq_le {F : ℝ → ℝ} {N : ℕ → ℝ} (h : Strip κ (fun _ => M) (F ·))
    (h₀ : F 0 = 0) (he : ∀ x, F (-x) = F x) (hΔ : 0 < Δ)
    (hK : 0 < K) (hN : ∀ j, F (midNode Δ j) ≤ N (min j K) ^ 2) :
    IntegrableOn (fun x => F x / x ^ 2) (.Ioi 0) ∧
    ∫ x in .Ioi 0, F x / x ^ 2 ≤ Δ * ∑ j ∈ .range K, (N j / midNode Δ j) ^ 2 + N K ^ 2 / (Δ * K) +
      2 * π / κ * M * geomTail (2 * π * κ / Δ) 1 := by
  have hκ := h.pos
  -- Since `F` is even and vanishes at 0, the quotient has no pole.
  --> hκ : 0 < κ
  obtain ⟨f, hf, e⟩ := h.exists_div_sq (by simpa) (by simpa)
  --> f : ℝ → ℂ;  hf : Strip κ (fun z => 2 * M / (κ ^ 2 + z.re ^ 2)) f
  --> e : ∀ (x : ℝ), x ≠ 0 → f x = ↑(F x) / ↑x ^ 2
  have eβ (x) : 2 * M / (κ ^ 2 + x ^ 2) = 2 * M / κ ^ 2 * (1 + (x / κ) ^ 2)⁻¹ := by field_simp
  simp only [eβ] at hf
  --> hf : Strip κ (fun z => 2 * M / κ ^ 2 * (1 + (z.re / κ) ^ 2)⁻¹) f
  have iβ := (integrable_inv_one_add_sq.comp_div hκ.ne').const_mul (2 * M / κ ^ 2)
  --> iβ : Integrable (fun x => 2 * M / κ ^ 2 * (1 + (x / κ) ^ 2)⁻¹) volume
  have i := (iβ.mono' hf.continuous.aestronglyMeasurable (.of_forall hf.norm_le)).integrableOn
    (s := .Ioi 0)
  --> i : IntegrableOn f (Set.Ioi 0) volume
  obtain ⟨hs, key⟩ := Strip.midpoint (C := M) (β := fun x => 2 * M / κ ^ 2 * (1 + (x / κ) ^ 2)⁻¹)
    hf iβ (fun x => by by_cases hx : x = 0 <;> simp [hx, e, he])
    (fun x => (h.norm_le x).trans' (by by_cases hx : x = 0 <;> simp [hx, e])) hΔ
  --> hs : Summable fun n => f (midNode Δ n)
  --> key : ‖(∫ (x : ℝ) in Set.Ioi 0, f x) - ↑Δ * ∑' (n : ℕ), f (midNode Δ n)‖ ≤ (∫ (x : ℝ), 2 * M / κ ^ 2 * (1 + (x / κ) ^ 2)⁻¹) * geomTail (2 * π * κ / Δ) 1
  have e' : Set.EqOn (fun x => RCLike.re (f x)) (fun x => F x / x ^ 2) (.Ioi 0) := fun x hx => by
    --> x : ℝ;  hx : x ∈ Set.Ioi 0  ⊢ (fun x => RCLike.re (f x)) x = (fun x => F x / x ^ 2) x
    simp only [e x hx.out.ne', ← Complex.ofReal_pow, ← Complex.ofReal_div]; /-> ⊢ RCLike.re ↑(F x / x ^ 2) = F x / x ^ 2 -/ rfl
  rw [integral_const_mul, Measure.integral_comp_div fun x => (1 + x ^ 2)⁻¹,
    integral_univ_inv_one_add_sq, abs_of_pos hκ,
    show 2 * M / κ ^ 2 * κ • π = 2 * π / κ * M by rw [smul_eq_mul]; field_simp] at key
  --> key : … ≤ 2 * π / κ * M * geomTail (2 * π * κ / Δ) 1
  replace key := (Complex.re_le_norm _).trans key
  --> key : ((∫ (x : ℝ) in Set.Ioi 0, f x) - ↑Δ * ∑' (n : ℕ), f (midNode Δ n)).re ≤ …
  rw [Complex.sub_re, Complex.re_ofReal_mul, sub_le_iff_le_add'] at key
  --> key : (∫ (x : ℝ) in Set.Ioi 0, f x).re ≤ Δ * (∑' (n : ℕ), f (midNode Δ n)).re + …
  rw [← setIntegral_congr_fun measurableSet_Ioi e', integral_re i]
  --> ⊢ … ∧ RCLike.re (∫ (x : ℝ) in Set.Ioi 0, f x) ≤ …
  refine ⟨.congr_fun i.re e' measurableSet_Ioi,
    key.trans (add_le_add (le_of_tendsto ((Complex.hasSum_re hs.hasSum).tendsto_sum_nat.const_mul Δ)
      (eventually_atTop.2 ⟨K, fun n hn =>
        (le_add_of_nonneg_right (b := N K ^ 2 / (Δ * n)) (by positivity)).trans ?_⟩)) le_rfl)⟩
  -- Beyond node `K`, each term is below a difference of consecutive values of `1 / (Δ n)`.
  --> n : ℕ;  hn : K ≤ n  ⊢ Δ * ∑ i ∈ Finset.range n, (f (midNode Δ i)).re + N K ^ 2 / (Δ * ↑n) ≤ …
  have hj (j) : (f (midNode Δ j)).re ≤ (N (min j K) / midNode Δ j) ^ 2 :=
    (e' (midNode_pos hΔ j)).trans_le
      ((div_le_div_of_nonneg_right (hN j) (sq_nonneg _)).trans (div_pow ..).ge)
  induction n, hn using Nat.le_induction with
  --> ⊢ Δ * ∑ i ∈ Finset.range K, (f (midNode Δ i)).re + N K ^ 2 / (Δ * ↑K) ≤ …
  | base => gcongr with j h; /-> j : ℕ;  h : j ∈ Finset.range K  ⊢ (f (midNode Δ j)).re ≤ (N j / midNode Δ j) ^ 2 -/ simpa only [min_eq_left (Finset.mem_range.1 h).le] using hj j
  | succ n hn ih =>
    --> ih : Δ * ∑ i ∈ Finset.range n, (f (midNode Δ i)).re + N K ^ 2 / (Δ * ↑n) ≤ Δ * ∑ j ∈ Finset.range K, (N j / midNode Δ j) ^ 2 + N K ^ 2 / (Δ * ↑K)
    --> ⊢ Δ * ∑ i ∈ Finset.range (n + 1), (f (midNode Δ i)).re + N K ^ 2 / (Δ * ↑(n + 1)) ≤ …
    have := hK.trans_le hn
    --> this : 0 < n
    have step : Δ / midNode Δ n ^ 2 + 1 / (Δ * (n + 1 : ℕ)) ≤ 1 / (Δ * n) := by
      push_cast [midNode]; field_simp; /-> ⊢ ↑n * (2 ^ 2 * (↑n + 1) + (1 + 2 * ↑n) ^ 2) ≤ (1 + 2 * ↑n) ^ 2 * (↑n + 1) -/ linarith
    rw [Finset.sum_range_succ]
    --> ⊢ Δ * (∑ x ∈ Finset.range n, (f (midNode Δ x)).re + (f (midNode Δ n)).re) + N K ^ 2 / (Δ * ↑(n + 1)) ≤ …
    specialize hj n
    --> hj : (f (midNode Δ n)).re ≤ (N (min n K) / midNode Δ n) ^ 2
    rw [min_eq_right hn] at hj
    --> hj : (f (midNode Δ n)).re ≤ (N K / midNode Δ n) ^ 2
    linear_combination ih + Δ * hj + N K ^ 2 * step

/-- The mean square of the transform at the wave number `k`. -/
noncomputable def Charge.meanSq (ρ : Charge) (k : ℝ) : ℝ := ∫ c, ‖ρ.profile k c‖ ^ 2 ∂heightMeasure

/-- How much a tube of width `Y` damps the wave number `√t`. -/
noncomputable def tubeFilter (Y t : ℝ) : ℝ := 1 / (1 + Y ^ 2 * t / 7) ^ 2

/-- The rational filter bounds the true damping, by five terms of the series of `sinh`. -/
theorem tubeGain_le {Y k : ℝ} (h : 0 < 2 * Y * k) :
    tubeGain (2 * Y * k) ≤ tubeFilter Y (k ^ 2) ^ 2 := by
  rw [tubeFilter, show Y ^ 2 * k ^ 2 = (2 * Y * k) ^ 2 / 4 by ring, div_pow, tubeGain,
    div_le_div_iff₀ (sinh_pos_iff.2 h) (by positivity)]
  --> ⊢ 2 * Y * k * ((1 + (2 * Y * k) ^ 2 / 4 / 7) ^ 2) ^ 2 ≤ 1 ^ 2 * sinh (2 * Y * k)
  generalize 2 * Y * k = x at h
  --> x : ℝ;  h : 0 < x  ⊢ x * ((1 + x ^ 2 / 4 / 7) ^ 2) ^ 2 ≤ 1 ^ 2 * sinh x
  have := sum_le_hasSum (.range 5) (fun _ _ => by positivity) (hasSum_sinh x)
  --> this : ∑ i ∈ Finset.range 5, x ^ (2 * i + 1) / ↑(2 * i + 1).factorial ≤ sinh x
  norm_num [Finset.sum_range_succ, Nat.factorial] at this
  --> this : x + x ^ 3 / 6 + x ^ 5 / 120 + x ^ 7 / 5040 + x ^ 9 / 362880 ≤ sinh x
  linarith [pow_pos h 3, pow_pos h 5, pow_pos h 7, pow_pos h 9]

/-- The damping is analytic in the wave number, as the midpoint rule needs. -/
theorem strip_tubeFilter {Y : ℝ} (hκ : 0 < κ) (h : (Y * κ) ^ 2 < 7) :
    Strip κ (fun _ => tubeFilter Y (-κ ^ 2)) fun k => tubeFilter Y (k ^ 2) := by
  refine ⟨hκ, fun z => 1 / (1 + Y ^ 2 * z ^ 2 / 7) ^ 2, by simp [tubeFilter], fun z hz => ?_⟩
  --> z : ℂ;  hz : |z.im| < κ
  --> ⊢ DifferentiableAt ℂ (fun z => 1 / (1 + ↑Y ^ 2 * z ^ 2 / 7) ^ 2) z ∧ ‖(fun z => 1 / (1 + ↑Y ^ 2 * z ^ 2 / 7) ^ 2) z‖ ≤ tubeFilter Y (-κ ^ 2)
  have pos : 0 < 1 + Y ^ 2 * -κ ^ 2 / 7 := by linarith
  have le : 1 + Y ^ 2 * -κ ^ 2 / 7 ≤ ‖1 + Y ^ 2 * z ^ 2 / 7‖ := by
    grw [← Complex.re_le_norm, ← hz.le, sq_abs]
    --> ⊢ 1 + Y ^ 2 * -z.im ^ 2 / 7 ≤ (1 + ↑Y ^ 2 * z ^ 2 / 7).re
    simp [sq]
    --> ⊢ -(Y * Y * (z.im * z.im)) / 7 ≤ Y * Y * (z.re * z.re - z.im * z.im) / 7
    linarith [sq_nonneg (Y * z.re)]
  have := pow_ne_zero 2 (norm_pos_iff.1 (pos.trans_le le))
  --> this : (1 + ↑Y ^ 2 * z ^ 2 / 7) ^ 2 ≠ 0
  exact ⟨by fun_prop (disch := assumption), by grw [norm_div, norm_one, norm_pow, ← le, tubeFilter]⟩

namespace IsCharge

variable (h : IsCharge κ C ρ)
include h

/-- For an axial charge, the mean over the axis doesn't depend on the direction of the wave
vector. -/
theorem meanSq_eq (k : ℝ) (ω : Dir) : ∫ n, ‖ρ n (k • ω)‖ ^ 2 ∂𝕊 = ρ.meanSq k := by
  have := h.continuous_profile k
  --> this : Continuous (ρ.profile k)
  simpa only [h.eq_profile, integral_complex_ofReal, Complex.ofReal_inj, Charge.meanSq] using
    integral_dir_inner (f := fun c => (‖ρ.profile k c‖ ^ 2 : ℝ)) (by fun_prop) ω

theorem meanSq_norm (q : Space) : ∫ n, ‖ρ n q‖ ^ 2 ∂𝕊 = ρ.meanSq ‖q‖ :=
  (exists_dir q).elim fun ω hω => by rw [← h.meanSq_eq _ ω, hω]

theorem meanSq_neg (k : ℝ) : ρ.meanSq (-k) = ρ.meanSq k := by
  rw [← h.meanSq_eq _ .up, ← h.meanSq_eq k (-.up), coe_neg_sphere, neg_smul, smul_neg]

theorem strip_meanSq : Strip κ (fun _ => C * C) (ρ.meanSq ·) := by
  simp only [Charge.meanSq, ← integral_complex_ofReal, Complex.ofReal_pow, ← Complex.mul_conj']
  --> ⊢ Strip κ (fun x => C * C) fun x => ∫ (x_1 : ℝ), ρ.profile x x_1 * (starRingEnd ℂ) (ρ.profile x x_1) ∂heightMeasure
  exact .average (fun c => ((h.tube _).mul (h.tube _).conjugate).ray .up)
    fun k => by have := h.continuous_profile k; /-> k : ℝ;  this : Continuous (ρ.profile k)  ⊢ Measurable fun x => ρ.profile k x * (starRingEnd ℂ) (ρ.profile k x) -/ fun_prop

theorem bdd_filter {m : ℝ → ℂ} (hm : Strip κ (fun _ => M) m) :
    Charge.Bdd fun n q => m ‖q‖ * ρ n q :=
  (IsBdd.comp ⟨hm.continuous.measurable, M, hm.norm_le⟩ fun p : Space × Space => ‖p.2‖).mul h.bdd

variable (h' : IsCharge κ C' ρ') (h₀ : ∀ n, ρ n 0 = 0) {N N' μ : ℕ → ℝ} (hN : ρ.Sizes Δ K N)
  (hN' : ρ'.Sizes Δ K N') (hΔ : 0 < Δ) (hK : 0 < K) {f : Space × Space → Space → ℂ}
include h' h₀ hN hN' hΔ hK

section Filter

variable {m : ℝ → ℝ} (hm : Strip κ (fun _ => M) (m ·)) (he : ∀ x, m (-x) = m x)
  (hμ : ∀ j, |m (midNode Δ j)| ≤ μ (min j K))
include hm he hμ

/-- The inequality of Cauchy and Schwarz, with a radial filter `m` on the side of the charges, and
a factor `g` on that of the correlation. -/
theorem norm_coupling_le {σ : Charge} {g : Space → ℂ} {ε : Dir × Dir → ℝ} (hσ : σ.Bdd)
    (hg : Measurable g) (e : ∀ n q, σ n q = g q * m ‖q‖ * ρ n q) (hf : IsFamily f)
    (hε : ∀ p, NormLe volume (fun q => g q * hat (f (p.1, p.2)) q) (√((2 * π) ^ 3) * ε p))
    (rms : NormLe 𝕊² (ε ·) b) :
    ‖coupling σ ρ' f‖ ≤ potentialNorm Δ κ (M * (C * C')) K (fun j => μ j * (N j * N' j)) * b := by
  have p₀ (ρ : Charge) (k) : 0 ≤ ρ.meanSq k := integral_nonneg fun _ => sq_nonneg _
  obtain ⟨i, le⟩ := integral_div_sq_le (κ := κ) (M := (M * (C * C')) ^ 2)
    (N := fun j => μ j * (N j * N' j)) (F := fun k => m k ^ 2 * (ρ.meanSq k * ρ'.meanSq k))
    ((((hm.mul hm).mul (h.strip_meanSq.mul h'.strip_meanSq)).mono
      fun _ _ => le_of_eq (by ring)).congr (by simp [sq]))
    (by simp [Charge.meanSq, Charge.profile, h₀])
    (by simp [he, h.meanSq_neg, h'.meanSq_neg]) hΔ hK fun j => by
      --> j : ℕ
      --> ⊢ m (midNode Δ j) ^ 2 * (ρ.meanSq (midNode Δ j) * ρ'.meanSq (midNode Δ j)) ≤ (μ (min j K) * (N (min j K) * N' (min j K))) ^ 2
      rw [mul_pow, mul_pow, ← sq_abs]
      --> ⊢ |m (midNode Δ j)| ^ 2 * … ≤ μ (min j K) ^ 2 * (N (min j K) ^ 2 * N' (min j K) ^ 2)
      exact mul_le_mul (pow_le_pow_left₀ (abs_nonneg _) (hμ j) 2)
        (mul_le_mul (hN j).integral_le (hN' j).integral_le (p₀ _ _) (sq_nonneg _))
        (mul_nonneg (p₀ _ _) (p₀ _ _)) (sq_nonneg _)
  -- The two axes are independent, so the mean square of the Coulomb energy is a radial integral.
  --> i : IntegrableOn (fun x => m x ^ 2 * (ρ.meanSq x * ρ'.meanSq x) / x ^ 2) (Set.Ioi 0) volume
  --> le : ∫ (x : ℝ) in Set.Ioi 0, m x ^ 2 * (ρ.meanSq x * ρ'.meanSq x) / x ^ 2 ≤ Δ * ∑ j ∈ Finset.range K, (μ j * (N j * N' j) / midNode Δ j) ^ 2 + (μ K * (N K * N' K)) ^ 2 / (Δ * ↑K) + 2 * π / κ * (M * (C * C')) ^ 2 * geomTail (2 * π * κ / Δ) 1
  let E (k : ℝ) := (4 * π / k ^ 2) ^ 2 * (m k ^ 2 * (ρ.meanSq k * ρ'.meanSq k))
  have hE (k) : k ^ 2 * E k = (4 * π) ^ 2 * (m k ^ 2 * (ρ.meanSq k * ρ'.meanSq k) / k ^ 2) := by
    by_cases hk : k = 0 <;> simp [E, hk, field]
  have hb := h.bdd_filter hm
  --> hb : Charge.Bdd fun n q => ↑(m ‖q‖) * ρ n q
  have n₁ := NormLe.prod (μ := volume) (ν := 𝕊²)
    (F := fun p : Space × Dir × Dir => coulombHat p.1 * (m ‖p.1‖ * ρ p.2.1 p.1 * ρ' p.2.2 (-p.1)))
    (E := (E ‖·‖)) (Measurable.aestronglyMeasurable
      (.mul (by fun_prop) ((hb.pair h'.bdd).comp Prod.swap).measurable))
    ((integrable_fun_norm_addHaar volume).2
      (by simpa [hE, IntegrableOn] using i.const_mul ((4 * π) ^ 2)))
    fun q => ⟨Continuous.integrable_of_hasCompactSupport
      (by have := h.continuous; have := h'.continuous; simp only; fun_prop) (.of_compactSpace _), by
        --> q : Space
        --> ⊢ ∫ (z : Dir × Dir), ‖↑(coulombHat (q, z).1) * (↑(m ‖(q, z).1‖) * ρ ↑(q, z).2.1 (q, z).1 * ρ' (↑(q, z).2.2) (-(q, z).1))‖ ^ 2 ∂𝕊.prod 𝕊 ≤ E ‖q‖
        simp only [norm_mul, mul_pow, mul_assoc, integral_const_mul, Complex.norm_real, norm_eq_abs,
          sq_abs]
        --> ⊢ coulombHat q ^ 2 * (m ‖q‖ ^ 2 * ∫ (a : Dir × Dir), ‖ρ (↑a.1) q‖ ^ 2 * ‖ρ' (↑a.2) (-q)‖ ^ 2 ∂𝕊.prod 𝕊) ≤ E ‖q‖
        rw [integral_prod_mul (fun n : Dir => ‖ρ n q‖ ^ 2) fun n : Dir => ‖ρ' n (-q)‖ ^ 2,
          h.meanSq_norm, h'.meanSq_norm, norm_neg]
        --> ⊢ coulombHat q ^ 2 * (m ‖q‖ ^ 2 * (ρ.meanSq ‖q‖ * ρ'.meanSq ‖q‖)) ≤ E ‖q‖
        rfl⟩
  -- The other factor is the norm of the correlation.
  --> n₁ : NormLe (volume.prod (𝕊.prod 𝕊)) (fun p => ↑(coulombHat p.1) * (↑(m ‖p.1‖) * ρ (↑p.2.1) p.1 * ρ' (↑p.2.2) (-p.1))) √(∫ (x : Space), E ‖x‖)
  replace rms := rms.const_mul (Complex.norm_of_nonneg (sqrt_nonneg ((2 * π) ^ 3))).le
  --> rms : NormLe (𝕊.prod 𝕊) (fun x => ↑√((2 * π) ^ 3) * ↑(ε x)) (√((2 * π) ^ 3) * b)
  have n₂ := (NormLe.prod (ν := volume)
    ((hg.fun_comp measurable_snd).fun_mul hf.dirs.isBdd_hat.measurable).aestronglyMeasurable
    rms.integrable_sq
    fun p => ⟨(hε p).integrable_sq, by simpa [mul_pow] using (hε p).integral_le⟩).mono rms.le
  --> n₂ : NormLe ((𝕊.prod 𝕊).prod volume) (fun i => g i.2 * hat (f (↑i.1.1, ↑i.1.2)) i.2) (√((2 * π) ^ 3) * b)
  rw [coupling_eq hσ h'.bdd hf]
  --> ⊢ ‖↑((2 * π) ^ 3)⁻¹ * ∫ (p : (Dir × Dir) × Space), ↑(coulombHat p.2) * (σ (↑p.1.1) p.2 * ρ' (↑p.1.2) (-p.2)) * hat (f (↑p.1.1, ↑p.1.2)) p.2 ∂(𝕊.prod 𝕊).prod volume‖ ≤ …
  refine (norm_mul_le_of_le (Complex.norm_of_nonneg (by positivity)).le <|
    (congrArg norm (integral_congr_ae (.of_forall fun p => ?_))).trans_le
      (((n₁.comp Measure.measurePreserving_swap).mono
        (b := √((2 * π) ^ 3) * potentialNorm Δ κ (M * (C * C')) K fun j => μ j * (N j * N' j))
        ?_).norm_integral_le n₂)).trans_eq ?_
  --> p : (Dir × Dir) × Space
  --> ⊢ … = ↑(coulombHat p.swap.1) * (↑(m ‖p.swap.1‖) * ρ (↑p.swap.2.1) p.swap.1 * ρ' (↑p.swap.2.2) (-p.swap.1)) * (g p.2 * hat (f (↑p.1.1, ↑p.1.2)) p.2)
  · simp only [e, Prod.swap]; /-> ⊢ ↑(coulombHat p.2) * (g p.2 * ↑(m ‖p.2‖) * ρ (↑p.1.1) p.2 * ρ' (↑p.1.2) (-p.2)) * hat (f (↑p.1.1, ↑p.1.2)) p.2 = ↑(coulombHat p.2) * (↑(m ‖p.2‖) * ρ (↑p.1.1) p.2 * ρ' (↑p.1.2) (-p.2)) * … -/ ring
  --> ⊢ √(∫ (x : Space), E ‖x‖) ≤ √((2 * π) ^ 3) * potentialNorm Δ κ (M * (C * C')) K fun j => μ j * (N j * N' j)
  · rw [integral_comp_norm_space, funext hE, integral_const_mul, potentialNorm,
      ← sqrt_mul (by positivity)]
    --> ⊢ √(4 * π * ((4 * π) ^ 2 * ∫ (a : ℝ) in Set.Ioi 0, m a ^ 2 * (ρ.meanSq a * ρ'.meanSq a) / a ^ 2)) ≤ √((2 * π) ^ 3 * (8 * (Δ * ∑ j ∈ Finset.range K, (μ j * (N j * N' j) / midNode Δ j) ^ 2 + (μ K * (N K * N' K)) ^ 2 / (Δ * ↑K) + 2 * π / κ * (M * (C * C')) ^ 2 * geomTail (2 * π * κ / Δ) 1)))
    exact sqrt_le_sqrt (by linear_combination (4 * π) ^ 3 * le)
  --> ⊢ ((2 * π) ^ 3)⁻¹ * ((√((2 * π) ^ 3) * potentialNorm Δ κ (M * (C * C')) K fun j => μ j * (N j * N' j)) * (√((2 * π) ^ 3) * b)) = …
  · rw [mul_mul_mul_comm (√_), mul_self_sqrt (by positivity), inv_mul_cancel_left₀ (by positivity)]

/-- Plancherel's theorem, after the filter. -/
theorem reach_filter :
    RmsReach (fun n q => m ‖q‖ * ρ n q) ρ'
      (potentialNorm Δ κ (M * (C * C')) K fun j => μ j * (N j * N' j)) := fun _ _ _ hf hε =>
  h.norm_coupling_le h' h₀ hN hN' hΔ hK hm he hμ (h.bdd_filter hm) measurable_one (by simp) hf
    fun p => ((hε p.1 p.2).hat (hf.integrable _)).congr (by simp)

end Filter

/-- A correlation that extends to a tube hardly feels the high wave numbers of the charges. -/
theorem reach_tube {Y : ℝ} (hY : (Y * κ) ^ 2 < 7) (hf : IsFamily f)
    (hε : ∀ n n' ω : Dir, StripL2 Y (fun _ => ε) fun t r => f (n, n') (r + t • ω)) :
    ‖coupling ρ ρ' f‖ ≤ potentialNorm Δ κ (tubeFilter Y (-κ ^ 2) * (C * C')) K
      (fun j => tubeFilter Y (midNode Δ j ^ 2) * (N j * N' j)) * ε := by
  have pos (k) : 0 < tubeFilter Y (k ^ 2) := by unfold tubeFilter; /-> ⊢ 0 < 1 / (1 + Y ^ 2 * k ^ 2 / 7) ^ 2 -/ positivity
  have hg : Measurable fun q : Space => (tubeFilter Y (‖q‖ ^ 2) : ℂ)⁻¹ := by
    unfold tubeFilter; /-> ⊢ Measurable fun q => (↑(1 / (1 + Y ^ 2 * ‖q‖ ^ 2 / 7) ^ 2))⁻¹ -/ fun_prop
  refine h.norm_coupling_le h' h₀ hN hN' hΔ hK (strip_tubeFilter h.pos hY) (by simp) (fun j => ?_)
    h.bdd hg (by simp [(pos _).ne']) hf (ε := fun _ => ε) (fun p =>
      (normLe_mul_hat (a := 1) (hf.integrable _) (hε p.1 p.2) hg fun q hq => ?_).mono (by simp))
    (.of_bound aestronglyMeasurable_const
      (.of_forall fun p => (Complex.norm_of_nonneg ((hε p.1 p.2 .up).normLe 0).nonneg).le))
  --> j : ℕ  ⊢ |tubeFilter Y (midNode Δ j ^ 2)| ≤ tubeFilter Y (midNode Δ (min j K) ^ 2)
  · rw [abs_of_pos (pos _)]; unfold tubeFilter midNode; /-> ⊢ 1 / (1 + Y ^ 2 * (Δ * (1 / 2 + ↑j)) ^ 2 / 7) ^ 2 ≤ 1 / (1 + Y ^ 2 * (Δ * (1 / 2 + ↑(min j K))) ^ 2 / 7) ^ 2 -/ grw [min_le_left j K]
  --> p : Dir × Dir;  q : Space;  hq : q ≠ 0
  --> ⊢ ‖(↑(tubeFilter Y (‖q‖ ^ 2)))⁻¹‖ ^ 2 ≤ 1 / tubeGain (2 * Y * ‖q‖)
  have hq : 0 < 2 * Y * ‖q‖ := by positivity [(hε .up .up .up).pos]
  simpa using inv_anti₀ (tubeGain_pos hq) (tubeGain_le hq)

end IsCharge

/-! ### Far from the charges -/

/-- The potential of a unit charge, less that of a uniform ball of radius `s`. -/
noncomputable def screened (s : ℝ) (x : Space) : ℂ :=
  (if ‖x‖ ≤ s then (1 - 3 / 2 * (‖x‖ / s) + (‖x‖ / s) ^ 3 / 2) / ‖x‖ else 0 : ℝ)

theorem measurable_screened : Measurable (screened s) :=
  (Measurable.ite (measurableSet_le measurable_norm measurable_const)
    (by fun_prop) measurable_const).complex_ofReal

/-- The screened potential is square integrable, since it vanishes outside the ball and is below
`1 / r` inside. -/
theorem normLe_screened (hs : 0 < s) :
    NormLe volume (screened s) √(4 * π * s) ∧ Integrable (screened s) := by
  refine (and_iff_left_of_imp fun h => memLp_one_iff_integrable.1
      (h.memLp.mono_exponent_of_measure_support_ne_top (s := closedBall 0 s)
        (fun x hx => by rw [screened, ite_eq_right (by simpa using hx)]; /-> h : NormLe volume (screened s) √(4 * π * s);  x : Space;  hx : x ∉ closedBall 0 s  ⊢ ↑0 = 0 -/ rfl)
        measure_closedBall_lt_top.ne one_le_two)).2 <|
    .of_sq_le measurable_screened.aestronglyMeasurable
      ((integrable_coulombHat_parts hs).1.div_const (4 * π)) (.of_forall fun x => ?_)
      (le_of_eq (by rw [integral_div, integral_coulombHat_near hs]; /-> ⊢ (4 * π) ^ 2 * s / (4 * π) = 4 * π * s -/ field_simp))
  --> x : Space  ⊢ ‖screened s x‖ ^ 2 ≤ (if ‖x‖ ≤ s then coulombHat x else 0) / (4 * π)
  rw [screened, Complex.norm_real, norm_eq_abs, sq_abs]
  --> ⊢ (if ‖x‖ ≤ s then (1 - 3 / 2 * (‖x‖ / s) + (‖x‖ / s) ^ 3 / 2) / ‖x‖ else 0) ^ 2 ≤ …
  split_ifs with h
  --> h : ‖x‖ ≤ s  ⊢ ((1 - 3 / 2 * (‖x‖ / s) + (‖x‖ / s) ^ 3 / 2) / ‖x‖) ^ 2 ≤ coulombHat x / (4 * π)
  · rw [coulombHat, div_right_comm (4 * π), div_self (by positivity), div_pow]
    --> ⊢ (1 - 3 / 2 * (‖x‖ / s) + (‖x‖ / s) ^ 3 / 2) ^ 2 / ‖x‖ ^ 2 ≤ 1 / ‖x‖ ^ 2
    rw [← div_le_one hs] at h
    --> h : ‖x‖ / s ≤ 1
    have h₀ : 0 ≤ ‖x‖ / s := by positivity
    exact div_le_div_of_nonneg_right
      ((sq_le_one_iff_abs_le_one _).2 (abs_le.2
        (by constructor <;> linarith [pow_le_of_le_one h₀ h three_ne_zero, pow_nonneg h₀ 3])))
      (sq_nonneg _)
  --> h : ¬‖x‖ ≤ s  ⊢ 0 ^ 2 ≤ 0 / (4 * π)
  · simp

/-- The spherical mean of a plane wave. -/
theorem mean_fourierWave (q : Space) (r : ℝ) :
    ∫ n, fourierWave q (r • n) ∂𝕊 = bessel 0 (‖q‖ * r) := by
  obtain ⟨ω, hω⟩ := exists_dir q
  --> ω : Dir;  hω : ‖q‖ • ↑ω = q
  generalize ‖q‖ = k at *
  --> k : ℝ;  hω : k • ↑ω = q  ⊢ ∫ (n : Dir), fourierWave q (r • ↑n) ∂𝕊 = ↑(bessel 0 (k * r))
  have h := segmentFourier_legendre (l := 0) (-(k * r) : ℝ)
  --> h : segmentFourier (legendre 0) ↑(-(k * r)) = 2 * I ^ 0 * cbessel 0 ↑(-(k * r))
  simp only [← hω, fourierWave, real_inner_smul_left, inner_smul_right]
  --> ⊢ ∫ (n : Dir), Complex.exp (↑(-(r * (k * ⟪↑ω, ↑n⟫))) * I) ∂𝕊 = ↑(bessel 0 (k * r))
  rw [integral_dir_inner (f := fun c => .exp ((-(r * (k * c)) : ℝ) * I)) (by fun_prop),
    integral_height, div_eq_iff two_ne_zero]
  --> ⊢ ∫ (c : ℝ) in -1..1, Complex.exp (↑(-(r * (k * c))) * I) = ↑(bessel 0 (k * r)) * 2
  rw [← ofReal_bessel, bessel_neg] at h
  --> h : segmentFourier (legendre 0) ↑(-(k * r)) = 2 * I ^ 0 * ↑((-1) ^ 0 * bessel 0 (k * r))
  exact (intervalIntegral.integral_congr fun c _ => by
    --> c : ℝ;  x✝ : c ∈ Set.uIcc (-1) 1
    --> ⊢ Complex.exp (↑(-(r * (k * c))) * I) = ↑(legendre 0 c) * Complex.exp (↑(-(k * r)) * (↑c * I))
    push_cast [legendre, gegenbauer]; ring_nf).trans (h.trans (by push_cast; /-> ⊢ 2 * I ^ 0 * ((-1) ^ 0 * ↑(bessel 0 (k * r))) = ↑(bessel 0 (k * r)) * 2 -/ ring))

theorem besselRed_one_eq {x : ℝ} (hx : x ≠ 0) : besselRed 1 x = (sin x - x * cos x) / x ^ 3 := by
  rw [eq_div_iff (by positivity)]
  --> ⊢ besselRed 1 x * x ^ 3 = sin x - x * cos x
  linear_combination (norm := (unfold bessel; ring)) x * mul_bessel_one x + mul_bessel_zero x

/-- The Fourier transform of the screened potential. Here `3 j₁(s q) / (s q)` is that of the uniform
ball. -/
theorem hat_screened (hs : 0 < s) {q : Space} (hq : q ≠ 0) :
    hat (screened s) q = (coulombHat q * (1 - 3 * besselRed 1 (s * ‖q‖)) : ℝ) := by
  rw [hat, (integral_polar
    (integrable_fourierWave_mul (k := fun _ => q) (x := fun x => x) (normLe_screened hs).2)).2]
  --> ⊢ (4 * π) • ∫ (r : ℝ) in Set.Ioi 0, r ^ 2 • ∫ (n : Dir), fourierWave q (r • ↑n) * screened s (r • ↑n) ∂𝕊 = …
  simp only [screened, Dir.norm_smul, integral_mul_const, mean_fourierWave, Complex.real_smul,
    ← Complex.ofReal_mul, integral_complex_ofReal, Complex.ofReal_inj, coulombHat]
  --> ⊢ 4 * π * ∫ (x : ℝ) in Set.Ioi 0, x ^ 2 * (bessel 0 (‖q‖ * x) * if |x| ≤ s then (1 - 3 / 2 * (|x| / s) + (|x| / s) ^ 3 / 2) / |x| else 0) = 4 * π / ‖q‖ ^ 2 * (1 - 3 * besselRed 1 (s * ‖q‖))
  rw [← norm_pos_iff] at hq
  --> hq : 0 < ‖q‖
  generalize ‖q‖ = k at *
  -- The radial integral of a sine times a cubic is elementary.
  --> k : ℝ;  hq : 0 < k
  --> ⊢ 4 * π * ∫ (x : ℝ) in Set.Ioi 0, x ^ 2 * (bessel 0 (k * x) * …) = 4 * π / k ^ 2 * (1 - 3 * besselRed 1 (s * k))
  rw [setIntegral_congr_fun
    (g := (Set.Iic s).indicator fun r => sin (k * r) / k * (1 - 3 / 2 * (r / s) + (r / s) ^ 3 / 2))
    measurableSet_Ioi fun r (hr : 0 < r) => by
      --> r : ℝ;  hr : 0 < r
      --> ⊢ r ^ 2 * (bessel 0 (k * r) * if |r| ≤ s then (1 - 3 / 2 * (|r| / s) + (|r| / s) ^ 3 / 2) / |r| else 0) = (Set.Iic s).indicator (fun r => sin (k * r) / k * (1 - 3 / 2 * (r / s) + (r / s) ^ 3 / 2)) r
      simp only [Set.indicator, Set.mem_Iic, abs_of_pos hr, ← mul_bessel_zero]
      --> ⊢ r ^ 2 * (bessel 0 (k * r) * if r ≤ s then … / r else 0) = if r ≤ s then k * r * bessel 0 (k * r) / k * (1 - 3 / 2 * (r / s) + (r / s) ^ 3 / 2) else 0
      split_ifs <;> simp [field],
    setIntegral_indicator measurableSet_Iic, Set.Ioi_inter_Iic,
    ← intervalIntegral.integral_of_le hs.le,
    intervalIntegral.integral_eq_sub_of_hasDerivAt (fun r _ =>
        (((((((hasDerivAt_pow 2 r).sub_const (s ^ 2 + 2 / k ^ 2)).const_mul (3 / k)).fun_mul
          (hasDerivAt_const_mul k).sin).fun_sub
          ((((hasDerivAt_pow 3 r).fun_sub (hasDerivAt_const_mul (3 * s ^ 2 + 6 / k ^ 2))).add_const
            (2 * s ^ 3)).fun_mul
            (hasDerivAt_const_mul k).cos)).div_const (2 * s ^ 3 * k ^ 2))).congr_deriv
          (by push_cast; field_simp; /-> r : ℝ;  x✝ : r ∈ Set.uIcc 0 s  ⊢ 3 * (k * 2 * r * sin (k * r) + (k ^ 2 * r ^ 2 - (k ^ 2 * s ^ 2 + 2)) * cos (k * r)) - (cos (k * r) * (3 * k ^ 2 * r ^ 2 - (3 * k ^ 2 * s ^ 2 + 6)) + -(k * sin (k * r) * (r * (k ^ 2 * r ^ 2 - (3 * k ^ 2 * s ^ 2 + 6)) + k ^ 2 * 2 * s ^ 3))) = k ^ 3 * sin (k * r) * (s ^ 2 * (2 * s - 3 * r) + r ^ 3) -/ ring))
      (Continuous.intervalIntegrable (by fun_prop) _ _),
    besselRed_one_eq (by positivity), mul_zero, sin_zero, cos_zero, mul_comm s k]
  --> ⊢ 4 * π * ((3 / k * (s ^ 2 - (s ^ 2 + 2 / k ^ 2)) * sin (k * s) - (s ^ 3 - (3 * s ^ 2 + 6 / k ^ 2) * s + 2 * s ^ 3) * cos (k * s)) / (2 * s ^ 3 * k ^ 2) - (3 / k * (0 ^ 2 - (s ^ 2 + 2 / k ^ 2)) * 0 - (0 ^ 3 - (3 * s ^ 2 + 6 / k ^ 2) * 0 + 2 * s ^ 3) * 1) / (2 * s ^ 3 * k ^ 2)) = 4 * π / k ^ 2 * (1 - 3 * ((sin (k * s) - k * s * cos (k * s)) / (k * s) ^ 3))
  field_simp; /-> ⊢ 3 * (k ^ 2 * s ^ 2 - (k ^ 2 * s ^ 2 + 2)) * sin (k * s) - k * s * (k ^ 2 * s ^ 2 - (3 * k ^ 2 * s ^ 2 + 6) + k ^ 2 * s ^ 2 * 2) * cos (k * s) - (3 * 0 * (k ^ 2 * 0 ^ 2 - (k ^ 2 * s ^ 2 + 2)) - k * (0 * (k ^ 2 * 0 ^ 2 - (3 * k ^ 2 * s ^ 2 + 6)) + k ^ 2 * s ^ 3 * 2)) = 2 * (k ^ 3 * s ^ 3 - 3 * (sin (k * s) - k * s * cos (k * s))) -/ ring

/-- The screened potential of a charge is exponentially small far away. -/
theorem norm_integral_screened_le {c f : Space → ℂ} (hc : Tube κ (fun _ => C) c) (hs : 0 < s)
    (hX : 0 < X) (hi : Integrable f) (hf : NormLe volume f ε) (h₀ : ∀ r, ‖r‖ < X → f r = 0) :
    ‖∫ q, c q * hat (screened s) q * hat f q‖ ≤
      (2 * π) ^ 3 * (√(tubeGain (2 * κ * X)) * (C * (exp (κ * s) * √(4 * π * s))) * ε) := by
  obtain ⟨nU, iU⟩ := normLe_screened hs
  --> nU : NormLe volume (screened s) √(4 * π * s);  iU : Integrable (screened s) volume
  have hκ := hc.pos
  --> hκ : 0 < κ
  have hC := (norm_nonneg _).trans (hc.norm_le 0)
  --> hC : 0 ≤ C
  have hm := hc.measurable
  --> hm : Measurable c
  have hU := continuous_hat iU
  -- With a Gaussian cutoff the potential's transform is integrable and analytic in a tube.
  --> hU : Continuous (hat (screened s))
  have key (a : ℝ) (ha : 0 < a) : ‖∫ q, gaussian a q * (c q * hat (screened s) q * hat f q)‖ ≤
      √(tubeGain (2 * κ * X)) * (√((2 * π) ^ 3) *
        (exp (a * κ ^ 2) * C * (√((2 * π) ^ 3) * (exp (κ * s) * √(4 * π * s))))) * ε := by
    have i := IsBdd.integrable_mul ⟨hU.measurable, _, norm_hat_le _⟩
      (IsBdd.integrable_mul ⟨hm, _, hc.norm_le⟩ (isSchwartz_gaussian ha).integrable)
    --> i : Integrable (fun x => ↑(gaussian a x) * c x * hat (screened s) x) volume
    refine (congrArg norm ?_).trans_le ((normLe_hat_far i
      (fun ω => ⟨fun _ => by have := (isSchwartz_gaussian ha).continuous; fun_prop, ?_⟩)
      hX).norm_integral_le hf)
    --> ⊢ … = ∫ (x : Space), (ball 0 X)ᶜ.indicator (hat fun x => ↑(gaussian a x) * c x * hat (screened s) x) x * f x
    · simp only [← mul_assoc, ← integral_hat_mul i hi]
      --> ⊢ ∫ (x : Space), hat (fun x => …) x * f x = ∫ (x : Space), (ball 0 X)ᶜ.indicator (hat fun x => ↑(gaussian a x) * c x * hat (screened s) x) x * f x
      exact integral_congr_ae (.of_forall fun r => by by_cases h : ‖r‖ < X <;> simp [h, h₀])
    --> ω : Dir
    --> ⊢ ∃ β, (∀ (x : Space), Strip κ (β x) fun x_1 => ↑(gaussian a (x + x_1 • ↑ω)) * c (x + x_1 • ↑ω) * hat (screened s) (x + x_1 • ↑ω)) ∧ ∀ (z : ℂ), |z.im| < κ → NormLe volume (fun x => ↑(β x z)) …
    obtain ⟨-, β, hβ, n⟩ :=
      StripL2.of_hat (Y := κ) (F := fun t x => fourierWave x (t • ω) * screened s x)
        (b := fun _ => exp (κ * s)) (fun _ => .mul (by fun_prop) measurable_screened)
        (fun x => (((tube_fourierWave hκ x).ray ω).mul (.const hκ le_rfl)).mono fun _ _ => by
          --> x : Space;  x✝¹ : ℂ;  x✝ : |x✝¹.im| < κ
          --> ⊢ rexp (κ * ‖x‖) * ‖screened s x‖ ≤ rexp (κ * s) * ‖screened s x‖
          by_cases h : ‖x‖ ≤ s; gcongr; /-> h : ¬‖x‖ ≤ s -/ simp [screened, h])
        continuous_const (fun _ => (exp_pos _).le) iU.norm (B := √(4 * π * s))
        ⟨nU.memLp.norm.ofReal, by simpa using nU.le⟩
    --> β : Space → ℂ → ℝ
    --> hβ : ∀ (x : Space), Strip κ (β x) fun x_1 => hat (fun x => fourierWave x (x_1 • ↑ω) * screened s x) x
    --> n : ∀ (z : ℂ), |z.im| < κ → NormLe volume (fun x => ↑(β x z)) (√((2 * π) ^ 3) * (rexp (κ * s) * √(4 * π * s)))
    refine ⟨_, fun q => ((((tube_gaussian hκ ha.le).mono fun x =>
      mul_le_of_le_one_right (exp_pos _).le (gaussian_le_one ha.le x)).mul hc).line q ω).mul
      ((hβ q).congr fun t => ?_), fun z hz => ?_⟩
    --> q : Space;  t : ℝ
    --> ⊢ hat (fun x => fourierWave x (t • ↑ω) * screened s x) q = hat (screened s) (q + t • ↑ω)
    · simp only [hat, fourierWave_comm (q + _), fourierWave_add, fourierWave_comm q, mul_assoc]
    --> z : ℂ;  hz : |z.im| < κ  ⊢ NormLe volume (fun x => ↑(rexp (a * κ ^ 2) * C * β x z)) …
    · simp only [Complex.ofReal_mul _ (β _ _)]
      --> ⊢ NormLe volume (fun x => ↑(rexp (a * κ ^ 2) * C) * ↑(β x z)) …
      exact (n z hz).const_mul (Complex.norm_of_nonneg (by positivity)).le
  -- The cutoff is removed by dominated convergence.
  have i := ((nU.hat iU).integrable_mul (hf.hat hi)).bdd_mul hm.aestronglyMeasurable
    (.of_forall hc.norm_le)
  --> i : Integrable (fun x => c x * (hat (screened s) x * hat f x)) volume
  simp only [← mul_assoc] at i
  --> i : Integrable (fun x => c x * hat (screened s) x * hat f x) volume
  refine le_of_tendsto_of_tendsto (b := 𝓝[>] 0)
    (tendsto_integral_filter_of_dominated_convergence _
      (.of_forall fun a => .mul (Continuous.aestronglyMeasurable (by fun_prop)) i.1)
      (eventually_nhdsWithin_of_forall fun a ha => .of_forall fun q => ?_) i.norm
      (.of_forall fun q => ?_)).norm ?_
    (eventually_nhdsWithin_of_forall key)
  --> a : ℝ;  ha : a ∈ Set.Ioi 0;  q : Space
  --> ⊢ ‖((fun a_1 => ↑(gaussian a a_1)) * fun x => c x * hat (screened s) x * hat f x) q‖ ≤ ‖c q * hat (screened s) q * hat f q‖
  · rw [Pi.mul_apply, norm_mul, norm_gaussian]
    --> ⊢ gaussian a q * ‖c q * hat (screened s) q * hat f q‖ ≤ ‖c q * hat (screened s) q * hat f q‖
    exact mul_le_of_le_one_left (norm_nonneg _) (gaussian_le_one (le_of_lt ha) q)
  --> q : Space
  --> ⊢ Tendsto (fun n => ((fun a => ↑(gaussian n a)) * fun x => c x * hat (screened s) x * hat f x) q) (𝓝[>] 0) (𝓝 (c q * hat (screened s) q * hat f q))
  all_goals refine (Continuous.tendsto' (by fun_prop) 0 _ ?_).mono_left nhdsWithin_le_nhds
  --> ⊢ ((fun a => ↑(gaussian 0 a)) * …) q = c q * hat (screened s) q * hat f q
  · simp [gaussian_zero]
  --> ⊢ √(tubeGain (2 * κ * X)) * (√((2 * π) ^ 3) * (rexp (0 * κ ^ 2) * C * (√((2 * π) ^ 3) * (rexp (κ * s) * √(4 * π * s))))) * ε = (2 * π) ^ 3 * (√(tubeGain (2 * κ * X)) * (C * (rexp (κ * s) * √(4 * π * s))) * ε)
  · conv_rhs => rw [← mul_self_sqrt (pow_pos two_pi_pos 3).le]
    --> ⊢ … = √((2 * π) ^ 3) * √((2 * π) ^ 3) * …
    rw [zero_mul, exp_zero]; /-> ⊢ √(tubeGain (2 * κ * X)) * (√((2 * π) ^ 3) * (1 * C * …)) * ε = … -/ ring

/-- Bounds on the Fourier transform of a uniform ball of radius `s`. -/
noncomputable def ballSize (Δ s : ℝ) (K j : ℕ) : ℝ :=
  let x := s * midNode Δ j
  3 * if j < K then |(sin x - x * cos x) / x ^ 3| else 1 / x ^ 3 + 1 / x ^ 2

/-- Newton's theorem: far away, a charge may be averaged over a ball. -/
theorem IsCharge.reach_far (h : IsCharge κ C ρ) (h' : IsCharge κ C' ρ')
    (h₀ : ∀ n, ρ n 0 = 0) {N N' : ℕ → ℝ} (hN : ρ.Sizes Δ K N)
    (hN' : ρ'.Sizes Δ K N') (hΔ : 0 < Δ) (hK : 0 < K) (hs : 0 < s) (hX : 0 < X) :
    Reach ρ ρ' X
      ((potentialNorm Δ κ (exp (κ * s) * (C * C')) K fun j => ballSize Δ s K j * (N j * N' j)) +
        √(tubeGain (2 * κ * X)) * (C * C' * (exp (κ * s) * √(4 * π * s)))) :=
  fun f ε hf hε hfX => by
    --> ⊢ ‖coupling ρ ρ' f‖ ≤ ((potentialNorm Δ κ (rexp (κ * s) * (C * C')) K fun j => ballSize Δ s K j * (N j * N' j)) + √(tubeGain (2 * κ * X)) * (C * C' * (rexp (κ * s) * √(4 * π * s)))) * ε
    have hm : Strip κ (fun _ => exp (κ * s)) fun k => (3 * besselRed 1 (s * k) : ℝ) :=
      .of_entire (g := fun z => 3 * cbesselRed 1 (s * z)) h.pos (by fun_prop)
        (by simp [ofReal_besselRed])
        fun z hz => (norm_mul_le_of_le le_rfl (norm_cbesselRed_le 1 _)).trans (by
          --> z : ℂ;  hz : |z.im| < κ  ⊢ ‖3‖ * (besselLead 1 * rexp |(↑s * z).im|) ≤ rexp (κ * s)
          norm_num [besselLead, Nat.factorial, ← mul_assoc, abs_of_pos hs]
          --> ⊢ s * |z.im| ≤ κ * s
          linear_combination s * hz.le)
    --> hm : Strip κ (fun x => rexp (κ * s)) fun k => ↑(3 * besselRed 1 (s * k))
    have hb := h.bdd_filter hm
    --> hb : Charge.Bdd fun n q => ↑(3 * besselRed 1 (s * ‖q‖)) * ρ n q
    have e := add_coupling (ρ := fun n q => (3 * besselRed 1 (s * ‖q‖) : ℝ) * ρ n q)
      (σ := fun n q => ρ n q - (3 * besselRed 1 (s * ‖q‖) : ℝ) * ρ n q) hb (h.bdd.sub hb) h'.bdd hf
    --> e : coupling (fun n q => ↑(3 * besselRed 1 (s * ‖q‖)) * ρ n q + (ρ n q - ↑(3 * besselRed 1 (s * ‖q‖)) * ρ n q)) ρ' f = coupling (fun n q => ↑(3 * besselRed 1 (s * ‖q‖)) * ρ n q) ρ' f + coupling (fun n q => ρ n q - ↑(3 * besselRed 1 (s * ‖q‖)) * ρ n q) ρ' f
    simp only [add_sub_cancel] at e
    --> e : coupling (fun n q => ρ n q) ρ' f = …
    rw [e, add_mul]
    -- The averaged charge has a smaller norm, and the difference has a screened potential.
    --> ⊢ ‖coupling (fun n q => ↑(3 * besselRed 1 (s * ‖q‖)) * ρ n q) ρ' f + coupling (fun n q => ρ n q - ↑(3 * besselRed 1 (s * ‖q‖)) * ρ n q) ρ' f‖ ≤ … * ε + … * ε
    refine norm_add_le_of_le ((h.reach_filter h' h₀ hN hN' hΔ hK hm
      (by simp [besselRed, cbesselRed_neg]) fun j => ?_).reach hf hε hfX) (norm_mean_le fun p => ?_)
    --> j : ℕ  ⊢ |3 * besselRed 1 (s * midNode Δ j)| ≤ ballSize Δ s K (min j K)
    · have hx (j) := mul_pos hs (midNode_pos hΔ j)
      --> hx : ∀ (j : ℕ), 0 < s * midNode Δ j
      rw [besselRed_one_eq (hx j).ne', ballSize, abs_mul, abs_of_pos three_pos]
      --> ⊢ 3 * |(sin (s * midNode Δ j) - s * midNode Δ j * cos (s * midNode Δ j)) / (s * midNode Δ j) ^ 3| ≤ 3 * if min j K < K then |(sin (s * midNode Δ (min j K)) - s * midNode Δ (min j K) * cos (s * midNode Δ (min j K))) / (s * midNode Δ (min j K)) ^ 3| else 1 / (s * midNode Δ (min j K)) ^ 3 + 1 / (s * midNode Δ (min j K)) ^ 2
      rcases lt_or_ge j K with hj | hj
      --> hj : j < K
      · rw [min_eq_left hj.le, ite_eq_left hj]
      --> hj : K ≤ j
      rw [min_eq_right hj, ite_eq_right K.lt_irrefl]
      --> ⊢ … ≤ 3 * (1 / (s * midNode Δ K) ^ 3 + 1 / (s * midNode Δ K) ^ 2)
      have hle : s * midNode Δ K ≤ s * midNode Δ j := by unfold midNode; /-> ⊢ s * (Δ * (1 / 2 + ↑K)) ≤ s * (Δ * (1 / 2 + ↑j)) -/ gcongr
      have := hx K; have hx := hx j
      --> this : 0 < s * midNode Δ K;  hx : 0 < s * midNode Δ j
      generalize s * midNode Δ j = x, s * midNode Δ K = y at *
      --> x y : ℝ;  hle : y ≤ x;  this : 0 < y;  hx : 0 < x
      --> ⊢ 3 * |(sin x - x * cos x) / x ^ 3| ≤ 3 * (1 / y ^ 3 + 1 / y ^ 2)
      refine mul_le_mul_of_nonneg_left (le_trans (b := 1 / x ^ 3 + 1 / x ^ 2) ?_ (by gcongr))
        zero_le_three
      --> ⊢ |(sin x - x * cos x) / x ^ 3| ≤ 1 / x ^ 3 + 1 / x ^ 2
      rw [abs_div, abs_of_pos (pow_pos hx 3), div_le_iff₀ (by positivity)]
      --> ⊢ |sin x - x * cos x| ≤ (1 / x ^ 3 + 1 / x ^ 2) * x ^ 3
      exact (norm_sub_le_of_le (E := ℝ) (abs_sin_le_one x)
        (norm_mul_le_of_le (α := ℝ) (abs_of_pos hx).le (abs_cos_le_one x))).trans_eq (by field_simp)
    --> p : Dir × Dir  ⊢ ‖interaction (fun q => … (↑p.1) q * ρ' (↑p.2) (-q)) (f (↑p.1, ↑p.2))‖ ≤ …
    rw [interaction, norm_mul, Complex.norm_of_nonneg (by positivity),
      inv_mul_le_iff₀ (by positivity)]
    --> ⊢ ‖∫ (q : Space), ↑(coulombHat q) * (… * ρ' (↑p.2) (-q)) * hat (f (↑p.1, ↑p.2)) q‖ ≤ (2 * π) ^ 3 * (… * ε)
    refine (congrArg norm (integral_congr_ae ((volume.ae_ne 0).mono fun q hq => ?_))).trans_le
      (norm_integral_screened_le ((h.tube p.1).mul (h'.tube p.2).comp_neg) hs hX (hf.integrable _)
        (hε p.1 p.2) (hfX _))
    --> q : Space;  hq : q ≠ 0
    --> ⊢ … = ρ (↑p.1) q * ρ' (↑p.2) (-q) * hat (screened s) q * hat (f (↑p.1, ↑p.2)) q
    push_cast [hat_screened hs hq]; /-> ⊢ ↑(coulombHat q) * ((ρ (↑p.1) q - 3 * ↑(besselRed 1 (s * ‖q‖)) * ρ (↑p.1) q) * ρ' (↑p.2) (-q)) * hat (f (↑p.1, ↑p.2)) q = ρ (↑p.1) q * ρ' (↑p.2) (-q) * (↑(coulombHat q) * (1 - 3 * ↑(besselRed 1 (s * ‖q‖)))) * hat (f (↑p.1, ↑p.2)) q -/ ring

end Jellium.Dipoles

end Jellium.Upper.Dipoles.Reach

section Jellium.Upper.Sharp.Thinning.Filter

/-!
# Filters for the Coulomb potential

A filter is an entire function of the squared wave vector. If it vanishes at the origin, it cancels
the pole of the Coulomb potential, and so cuts off its range. We use Gaussians, and the transforms
of uniform balls, which grow the least at complex wave vectors.

The *tube* of height `Y` consists of the wave vectors whose imaginary part is shorter than `Y`. By
the theorem of Paley and Wiener, a transform with an integrable bound in this tube belongs to a
function that falls like `exp (-Y r)`.

## Main statements

* `IsFilter.exists_coulomb`: the filtered Coulomb potential is again a filter.
* `isFilter_gaussian` and `isFilter_ballWave`: the two examples.
-/

open MeasureTheory Real Metric Jellium.Math Jellium.Kick Jellium.Dipoles
open scoped Shortcuts

noncomputable section

namespace Jellium.Sharp.Thin

/-- `f` is an entire function of `q²`, which is at most `M` if `|Im q| < Y`. -/
def IsFilter (Y M : ℝ) (f : Space → ℂ) : Prop :=
  ∃ g : ℂ → ℂ, Differentiable ℂ g ∧ (∀ q, g (‖q‖ ^ 2) = f q) ∧ ∀ z : ℂ, |z.im| < Y → ‖g (z ^ 2)‖ ≤ M

/-- The transform of a uniform ball, by its radius times the wave number. -/
def ballWave (x : ℝ) : ℝ := 3 * besselRed 1 x

variable {Y M N a : ℝ} {f g : Space → ℂ}

namespace IsFilter

theorem one : IsFilter Y 1 fun _ => 1 := ⟨fun _ => 1, by simp⟩

theorem mul : IsFilter Y M f → IsFilter Y N g → IsFilter Y (M * N) fun q => f q * g q
  | ⟨_, h, e, le⟩, ⟨_, h', e', le'⟩ =>
    ⟨_, h.mul h', by simp [e, e'], fun z hz => norm_mul_le_of_le (le z hz) (le' z hz)⟩

theorem sub : IsFilter Y M f → IsFilter Y N g → IsFilter Y (M + N) fun q => f q - g q
  | ⟨_, h, e, le⟩, ⟨_, h', e', le'⟩ =>
    ⟨_, h.sub h', by simp [e, e'], fun z hz => norm_sub_le_of_le (le z hz) (le' z hz)⟩

theorem continuous : IsFilter Y M f → Continuous f
  | ⟨_, h, e, _⟩ => .congr (h.continuous.comp (by fun_prop)) e

variable (h : IsFilter Y M f) (hY : 0 < Y)
include h hY

/-- A filter is bounded in the tube, since a complex length is no farther from the real axis than
its vector. -/
theorem tube : Tube Y (fun _ => M) f := by
  obtain ⟨g, hg, e, le⟩ := id h
  --> g : ℂ → ℂ;  hg : Differentiable ℂ g;  e : ∀ (q : Space), g (↑‖q‖ ^ 2) = f q
  --> le : ∀ (z : ℂ), |z.im| < Y → ‖g (z ^ 2)‖ ≤ M
  refine ⟨h.continuous.measurable, fun x ω => .of_entire hY
    (g := fun z => g ((ofSpace x + z • ofSpace ω).length ^ 2)) ?_ (fun t => ?_) fun z hz => le _ ?_⟩
  --> x : Space;  ω : Dir  ⊢ Differentiable ℂ fun z => g ((ofSpace x + z • ofSpace ↑ω).length ^ 2)
  · simp only [ComplexPoint.length_sq, ComplexPoint.dot]; /-> ⊢ Differentiable ℂ fun z => g (∑ i, (ofSpace x + z • ofSpace ↑ω) i * (ofSpace x + z • ofSpace ↑ω) i) -/ fun_prop
  --> x : Space;  ω : Dir;  t : ℝ  ⊢ g ((ofSpace x + ↑t • ofSpace ↑ω).length ^ 2) = f (x + t • ↑ω)
  · rw [← ofSpace_smul, ← ofSpace_add, ComplexPoint.length_ofSpace, e]
  --> x : Space;  ω : Dir;  z : ℂ;  hz : |z.im| < Y  ⊢ |(ofSpace x + z • ofSpace ↑ω).length.im| < Y
  · exact (ComplexPoint.length_parts _).2.2.trans_lt (by simpa [Dir.norm_smul])

/-- If a filter vanishes at the origin, then its product with `4 π / q²` is a filter too.
**Schwarz's lemma** bounds it as if `|q|` were at least `Y`. -/
theorem exists_coulomb (zero : f 0 = 0) :
    ∃ G, IsFilter Y (4 * π / Y ^ 2 * M) G ∧ ∀ q ≠ 0, G q = coulombHat q * f q := by
  obtain ⟨g, hg, e, le⟩ := h
  --> g : ℂ → ℂ;  hg : Differentiable ℂ g;  e : ∀ (q : Space), g (↑‖q‖ ^ 2) = f q
  --> le : ∀ (z : ℂ), |z.im| < Y → ‖g (z ^ 2)‖ ≤ M
  replace zero : g 0 = 0 := by simpa [zero] using e 0
  have slope {t} (ht : t ≠ 0) : dslope g 0 t = g t / t := by
    simp [dslope_of_ne _ ht, slope_def_field, zero]
  refine ⟨_, ⟨fun t => (4 * π : ℝ) * dslope g 0 t,
      .const_mul (differentiableOn_univ.1
        ((Complex.differentiableOn_dslope Filter.univ_mem).2 hg.differentiableOn)) _,
      fun _ => rfl, fun z hz => ?_⟩,
    fun q hq => by simp [slope, hq, e, coulombHat]; /-> q : Space;  hq : q ≠ 0  ⊢ 4 * ↑π * (f q / ↑‖q‖ ^ 2) = 4 * ↑π / ↑‖q‖ ^ 2 * f q -/ ring⟩
  --> z : ℂ;  hz : |z.im| < Y  ⊢ ‖(fun t => ↑(4 * π) * dslope g 0 t) (z ^ 2)‖ ≤ 4 * π / Y ^ 2 * M
  rw [div_mul_comm, mul_comm (M / _)]
  --> ⊢ ‖(fun t => ↑(4 * π) * dslope g 0 t) (z ^ 2)‖ ≤ 4 * π * (M / Y ^ 2)
  refine norm_mul_le_of_le (Complex.norm_of_nonneg (by positivity)).le ?_
  -- The disc `|q²| < Y²` lies in the strip, and outside it we simply divide.
  --> ⊢ ‖dslope g 0 (z ^ 2)‖ ≤ M / Y ^ 2
  obtain near | far := lt_or_ge ‖z ^ 2‖ (Y ^ 2)
  --> near : ‖z ^ 2‖ < Y ^ 2
  · refine Complex.norm_dslope_le_div_of_mapsTo_ball hg.differentiableOn (fun t ht => ?_)
      (mem_ball_zero_iff.2 near)
    --> t : ℂ;  ht : t ∈ ball 0 (Y ^ 2)  ⊢ g t ∈ closedBall (g 0) M
    obtain ⟨w, rfl⟩ := IsAlgClosed.exists_pow_nat_eq t two_pos
    --> w : ℂ;  ht : w ^ 2 ∈ ball 0 (Y ^ 2)  ⊢ g (w ^ 2) ∈ closedBall (g 0) M
    simpa [zero] using
      le w (w.abs_im_le_norm.trans_lt (lt_of_pow_lt_pow_left₀ 2 hY.le (by simpa using ht)))
  --> far : Y ^ 2 ≤ ‖z ^ 2‖
  · grw [slope (norm_pos_iff.1 (far.trans_lt' (by positivity))), norm_div, ← far, le z hz]

end IsFilter

theorem isFilter_gaussian (ha : 0 ≤ a) : IsFilter Y (exp (a * Y ^ 2)) (gaussian a ·) := by
  refine ⟨fun t => .exp (-a * t), by fun_prop, by simp [gaussian], fun z hz => ?_⟩
  --> z : ℂ;  hz : |z.im| < Y  ⊢ ‖(fun t => Complex.exp (-↑a * t)) (z ^ 2)‖ ≤ rexp (a * Y ^ 2)
  grw [Complex.norm_exp, ← hz.le, sq_abs]
  --> ⊢ rexp (-↑a * z ^ 2).re ≤ rexp (a * z.im ^ 2)
  simp [sq]
  --> ⊢ -(a * (z.re * z.re - z.im * z.im)) ≤ a * (z.im * z.im)
  nlinarith [mul_self_nonneg z.re]

@[simp] theorem ballWave_zero : ballWave 0 = 1 := by
  norm_num [ballWave, besselRed_zero, besselLead, Nat.factorial]

theorem abs_ballWave_le (x : ℝ) : |ballWave x| ≤ 1 := by
  grw [ballWave, abs_mul, abs_besselRed_le]; /-> ⊢ |3| * besselLead 1 ≤ 1 -/ norm_num [besselLead, Nat.factorial]

theorem isFilter_ballWave (ha : 0 ≤ a) : IsFilter Y (exp (Y * a)) fun q => ballWave (a * ‖q‖) := by
  obtain ⟨g, hg, e⟩ := exists_comp_sq (φ := fun z => 3 * cbesselRed 1 (a * z)) (by fun_prop)
    (by simp [cbesselRed_neg])
  --> g : ℂ → ℂ;  hg : Differentiable ℂ g;  e : ∀ (z : ℂ), g (z ^ 2) = 3 * cbesselRed 1 (↑a * z)
  refine ⟨g, hg, by simp [e, ballWave, ofReal_besselRed], fun z hz => ?_⟩
  --> z : ℂ;  hz : |z.im| < Y  ⊢ ‖g (z ^ 2)‖ ≤ rexp (Y * a)
  grw [e, norm_mul, norm_cbesselRed_le, ← hz.le]
  --> ⊢ ‖3‖ * (besselLead 1 * rexp |(↑a * z).im|) ≤ rexp (|z.im| * a)
  norm_num [besselLead, Nat.factorial, ← mul_assoc, abs_of_nonneg ha, mul_comm a]

/-- Plancherel's theorem for a ball, which we know from the Fermi sea. -/
theorem integral_ballWave_sq (ha : 0 < a) :
    ∫ k in .Ioi 0, k ^ 2 * ballWave (a * k) ^ 2 = 3 * π / (2 * a ^ 3) := by
  have e := integral_fermiKernel_sq a 0
  --> e : ∫ (z : Space), fermiKernel a (z - 0) ^ 2 = fermiKernel a 0
  rw [integral_congr_ae (g := fun q => (a ^ 3 / (6 * π ^ 2)) ^ 2 * ballWave (a * ‖q‖) ^ 2)
      ((volume.ae_ne 0).mono fun q hq => ?_), integral_const_mul,
    fermiKernel_zero ha.le, integral_comp_norm_space fun k => ballWave (a * k) ^ 2] at e
  --> e : (a ^ 3 / (6 * π ^ 2)) ^ 2 * (4 * π * ∫ (r : ℝ) in Set.Ioi 0, r ^ 2 * ballWave (a * r) ^ 2) = a ^ 3 / (6 * π ^ 2)
  · field_simp at e ⊢; /-> e : a ^ 3 * 4 * ∫ (r : ℝ) in Set.Ioi 0, r ^ 2 * ballWave (a * r) ^ 2 = 6 * π  ⊢ (a ^ 3 * ∫ (r : ℝ) in Set.Ioi 0, r ^ 2 * ballWave (a * r) ^ 2) * 2 = π * 3 -/ linarith
  --> q : Space;  hq : q ≠ 0
  --> ⊢ fermiKernel a (q - 0) ^ 2 = (fun q => (a ^ 3 / (6 * π ^ 2)) ^ 2 * ballWave (a * ‖q‖) ^ 2) q
  have := norm_pos_iff.2 hq
  --> this : 0 < ‖q‖
  simp only [sub_zero, fermiKernel, freeDensityMatrix_eq ha hq, Complex.ofReal_re, ballWave,
    besselRed_one_eq (mul_pos ha this).ne', sphericalBesselOne]
  --> ⊢ (a ^ 2 * ((sin (a * ‖q‖) - a * ‖q‖ * cos (a * ‖q‖)) / (a * ‖q‖) ^ 2) / (2 * π ^ 2 * ‖q‖)) ^ 2 = (a ^ 3 / (6 * π ^ 2)) ^ 2 * (3 * ((sin (a * ‖q‖) - a * ‖q‖ * cos (a * ‖q‖)) / (a * ‖q‖) ^ 3)) ^ 2
  field

end Jellium.Sharp.Thin

end

end Jellium.Upper.Sharp.Thinning.Filter

section Jellium.Upper.Sharp.Thinning.Spectrum

/-!
# The norm of the Coulomb energy of a comb

We need the norm of the energy between the comb of our charge and another charge, over the route,
our axis and their distance. By Plancherel's theorem its square is

    8 ∫ F(k) G(k) dk / k²,

where `F` and `G` are the mean squares of the two transforms at the wave number `k`. We call such a
function a *spectrum*. Both extend to a strip, and one vanishes at 0 if its charge is neutral. So
the midpoint rule bounds this integral. Its *nodes* are the wave numbers `thin_number j`, and the
bound for `j = move_count` serves for all later ones too.

## Main statements

* `ThinChecks.hasNorm`: the norm, from bounds at the nodes.
* `ThinChecks.hasNorm_ball`: the norm after smearing over a ball that is too wide for these nodes.
-/

open MeasureTheory Real Finset Numerics Jellium.Math Jellium.Kick Jellium.Dipoles
open scoped Shortcuts

noncomputable section

namespace Jellium.Sharp.Thin

/-- A mean square, by the wave number. It is at most `M` in the strip, and `N²` at the nodes. -/
structure IsSpectrum (F : ℝ → ℝ) (M : ℝ) (N : ℕ → ℝ) : Prop where
  strip : Strip thin_tube (fun _ => M) (F ·)
  even : ∀ k, F (-k) = F k
  nonneg : ∀ k, 0 ≤ F k
  le : ∀ j, F (thin_number j) ≤ N (min j move_count) ^ 2

/-- The checker's bound on the integral of `F k / k²`, for a spectrum with the bounds `M` and `N`.
It is the midpoint rule plus its error. -/
def spectralSum (M : ℝ) (N : ℕ → ℝ) : ℝ :=
  ∑ j ∈ range (move_count + 1), thin_share j * N j ^ 2 +
    2 * π / thin_tube * M * geomTail (2 * π * thin_tube / move_step) 1

/-- The comb of the charge `σ` at the wave vector `q`, by the point of the route and the axis. -/
def combed (σ : Charge) (q : Space) (p : ℂ × Dir) : ℂ := comb (fun m => σ (pole m • p.2) q) p.1

/-- The squared norm of the comb of a charge at the wave number `k`, over the route and the axis. -/
def combSq (σ : Charge) (k : ℝ) : ℝ := ∫ p, ‖combed σ (k • Dir.up) p‖ ^ 2 ∂route.prod 𝕊

/-- The Coulomb energy between the comb of `σ` and a charge with the transform `g` has at most the
norm `E`. We state this in momentum space. -/
def HasNorm (σ : Charge) (g : Space → ℂ) (E : ℝ) : Prop :=
  NormLe volume (fun q => (coulombHat q * √(combSq σ ‖q‖) : ℝ) * g q) (√((2 * π) ^ 3) * E)

/-- The transform `g` is at most `M` in the tube, and has at most the root mean squares `N` on the
spheres of the nodes. -/
structure Sampled (g : Space → ℂ) (M : ℝ) (N : ℕ → ℝ) : Prop where
  continuous : Continuous g
  tube : Tube thin_tube (fun _ => M) g
  nodes : ∀ j, NormLe 𝕊 (fun ω => g (thin_number j • ω)) (N (min j move_count))

variable {F G : ℝ → ℝ} {M M' a k : ℝ} {N N' : ℕ → ℝ} {σ : Charge} {f g : Space → ℂ}

theorem IsSpectrum.mul (h : IsSpectrum F M N) (h' : IsSpectrum G M' N') :
    IsSpectrum (fun k => F k * G k) (M * M') fun j => N j * N' j :=
  ⟨(h.strip.mul h'.strip).congr (by simp), by simp [h.even, h'.even],
    fun k => mul_nonneg (h.nonneg k) (h'.nonneg k),
    fun j => (mul_le_mul (h.le j) (h'.le j) (h'.nonneg _) (sq_nonneg _)).trans (mul_pow ..).ge⟩

theorem IsSpectrum.measurable (h : IsSpectrum F M N) : Measurable F :=
  Complex.measurable_re.comp h.strip.continuous.measurable

namespace ThinChecks

variable (H : ThinChecks)
include H

theorem number_mem (j : ℕ) : thin_number (min j move_count) ∈ Set.Ioc 0 (thin_number j) :=
  ⟨midNode_pos H.step_pos _, mul_le_mul_of_nonneg_left (by simp) H.step_pos.le⟩

/-! ### Spectra and their integrals -/

/-- A mean square extends to the strip, as the mean of `f z * conj (f (conj z))`. -/
theorem strip_mean_sq {X : Type} [MeasurableSpace X] {μ : Measure X} [SFinite μ]
    {f : X → ℝ → ℂ} {b : X → ℝ} (h : ∀ x, Strip thin_tube (fun _ => b x) (f x))
    (hm : ∀ k, Measurable (f · k)) (hb : NormLe μ (b ·) M) :
    Strip thin_tube (fun _ => M ^ 2) fun k => (∫ x, ‖f x k‖ ^ 2 ∂μ : ℝ) := by
  simp only [← integral_complex_ofReal, Complex.ofReal_pow, ← Complex.mul_conj']
  --> ⊢ Strip thin_tube (fun x => M ^ 2) fun k => ∫ (x : X), f x k * (starRingEnd ℂ) (f x k) ∂μ
  exact .integral H.tube_pos (fun x => (h x).mul (h x).conjugate) (by fun_prop)
    fun _ _ => ⟨_, hb.integrable_sq, by simp [sq], hb.integral_le⟩

theorem isSpectrum_sphereSq (h : Sampled g M N) : IsSpectrum (sphereSq g) (M ^ 2) N :=
  ⟨H.strip_mean_sq h.tube.ray (fun _ => h.tube.measurable.comp (by fun_prop))
      (.of_bound (by fun_prop) (.of_forall fun _ =>
        (Complex.norm_of_nonneg ((norm_nonneg _).trans (h.tube.norm_le 0))).le)),
    integral_dir_neg_smul (‖g ·‖ ^ 2), fun _ => integral_nonneg fun _ => sq_nonneg _,
    (h.3 · |>.integral_le)⟩

section

variable (h : IsSpectrum F M N) (zero : F 0 = 0)
include h zero

/-- The midpoint rule bounds the integral of `F k / k²`, for the spectrum of a neutral charge. -/
theorem integral_le_spectralSum :
    IntegrableOn (fun k => F k / k ^ 2) (.Ioi 0) ∧
    ∫ k in .Ioi 0, F k / k ^ 2 ≤ spectralSum M N := by
  refine (integral_div_sq_le h.strip zero h.even H.step_pos H.count_pos h.le).imp_right
    (·.trans_eq ?_)
  --> x✝ : ∫ (x : ℝ) in Set.Ioi 0, F x / x ^ 2 ≤ move_step * ∑ j ∈ range move_count, (N j / midNode move_step j) ^ 2 + N move_count ^ 2 / (move_step * ↑move_count) + 2 * π / thin_tube * M * geomTail (2 * π * thin_tube / move_step) 1
  --> ⊢ move_step * ∑ j ∈ range move_count, (N j / midNode move_step j) ^ 2 + N move_count ^ 2 / (move_step * ↑move_count) + 2 * π / thin_tube * M * geomTail (2 * π * thin_tube / move_step) 1 = spectralSum M N
  rw [spectralSum, sum_range_succ, mul_sum, show midNode move_step = thin_number from rfl]
  --> ⊢ ∑ i ∈ range move_count, move_step * (N i / thin_number i) ^ 2 + … + … = ∑ x ∈ range move_count, thin_share x * N x ^ 2 + thin_share move_count * N move_count ^ 2 + 2 * π / thin_tube * M * geomTail (2 * π * thin_tube / move_step) 1
  congr! 2
  --> ⊢ ∑ i ∈ range move_count, move_step * (N i / thin_number i) ^ 2 = ∑ x ∈ range move_count, thin_share x * N x ^ 2
  · exact sum_congr rfl fun j hj => by simp [thin_share, mem_range.1 hj]; /-> j : ℕ;  hj : j ∈ range move_count  ⊢ move_step * (N j / thin_number j) ^ 2 = move_step / thin_number j ^ 2 * N j ^ 2 -/ ring
  --> ⊢ N move_count ^ 2 / (move_step * ↑move_count) = thin_share move_count * N move_count ^ 2
  · simp [thin_share]; /-> ⊢ N move_count ^ 2 / (move_step * ↑move_count) = (↑move_count)⁻¹ * move_step⁻¹ * N move_count ^ 2 -/ ring

/-- The spectrum of a neutral charge is still a spectrum if we divide it by `k²`. The integral of
this quotient also bounds each of its values. -/
theorem exists_quotient :
    ∃ G, IsSpectrum G (2 * M / thin_tube ^ 2) (fun j => N j / thin_number j) ∧
      (∀ k ≠ 0, G k = F k / k ^ 2) ∧ ∀ k, move_step * G k ≤ 2 * spectralSum (2 * M) N := by
  obtain ⟨f, hf, e⟩ := h.strip.exists_div_sq (by simpa) (by simp [h.even])
  --> f : ℝ → ℂ;  hf : Strip thin_tube (fun z => 2 * M / (thin_tube ^ 2 + z.re ^ 2)) f
  --> e : ∀ (x : ℝ), x ≠ 0 → f x = ↑(F x) / ↑x ^ 2
  obtain ⟨_, _, hc⟩ :=
    And.intro H.tube_pos (And.intro ((norm_nonneg _).trans (h.strip.norm_le 0)) hf.continuous)
  --> left✝¹ : 0 < thin_tube;  left✝ : 0 ≤ M;  hc : Continuous f
  have norm (k) (hk : k ≠ 0) : ‖f k‖ = F k / k ^ 2 := by simp [e k hk, abs_of_nonneg (h.nonneg k)]
  have even (k) : ‖f (-k)‖ = ‖f k‖ := by by_cases hk : k = 0 <;> simp [hk, norm, h.even]
  -- By continuity, the quotient is real and nonnegative at 0 too.
  rw [hc.ext_on (g := fun k => (‖f k‖ : ℂ)) (dense_compl_singleton 0) (by fun_prop)
    fun k hk => by simpa [norm k hk] using e k hk] at hf
  --> hf : Strip thin_tube (fun z => 2 * M / (thin_tube ^ 2 + z.re ^ 2)) fun k => ↑‖f k‖
  refine ⟨_, ⟨hf.mono fun z _ => by grw [← sq_nonneg z.re, add_zero], even, fun _ => norm_nonneg _,
    fun j => ?_⟩, norm, fun k => ?_⟩
  --> j : ℕ  ⊢ ‖f (thin_number j)‖ ≤ (N (min j move_count) / thin_number (min j move_count)) ^ 2
  · obtain ⟨pos, le⟩ := H.number_mem j
    --> pos : 0 < thin_number (min j move_count);  le : thin_number (min j move_count) ≤ thin_number j
    grw [norm _ (pos.trans_le le).ne', h.le, ← le, div_pow]
  --> k : ℝ  ⊢ move_step * ‖f k‖ ≤ 2 * spectralSum (2 * M) N
  · grw [mul_le_integral_of_strip hf even (fun _ => norm_nonneg _) H.step_pos,
      setIntegral_congr_fun measurableSet_Ioi fun k hk => norm k (ne_of_gt hk),
      (H.integral_le_spectralSum h zero).2]
    --> ⊢ 2 * (spectralSum M N + π / thin_tube * (2 * M) * geomTail (2 * π * thin_tube / move_step) 1) ≤ 2 * spectralSum (2 * M) N
    exact le_of_eq (by unfold spectralSum; /-> ⊢ 2 * (∑ j ∈ range (move_count + 1), thin_share j * N j ^ 2 + 2 * π / thin_tube * M * … + π / thin_tube * (2 * M) * geomTail (2 * π * thin_tube / move_step) 1) = 2 * (∑ j ∈ range (move_count + 1), thin_share j * N j ^ 2 + 2 * π / thin_tube * (2 * M) * geomTail (2 * π * thin_tube / move_step) 1) -/ ring)

end

section

variable (hσ : IsCharge thin_tube M σ)
include hσ

/-! ### Combs -/

/-- The squared norm of a comb depends only on the length of the wave vector. -/
theorem integral_sq_combed {q : Space} (e : ‖q‖ = |k|) :
    Integrable (‖combed σ q ·‖ ^ 2) (route.prod 𝕊) ∧
    ∫ p, ‖combed σ q p‖ ^ 2 ∂route.prod 𝕊 = combSq σ k := by
  have := hσ.continuous
  --> this : Continuous fun p => σ p.1 p.2
  have hi (q) : Integrable (‖combed σ q ·‖ ^ 2) (route.prod 𝕊) :=
    NormLe.integrable_sq <| H.normLe_teeth (f := fun m n => σ (pole m • n) q)
      (ε := fun _ => M) measurable_id (fun _ => rfl) fun _ _ => .of_bound
        (Continuous.aestronglyMeasurable (by fun_prop)) (.of_forall fun _ => (hσ.tube _).norm_le q)
  obtain ⟨U, e, -⟩ :=
    exists_isometry_pair (y := 0) (e.trans (Dir.up.norm_smul k).symm) rfl (by simp)
  --> U : Space ≃ₗᵢ[ℝ] Space;  e : U q = k • ↑Dir.up
  rw [combSq, integral_prod _ (hi _), integral_prod _ (hi _), ← e]
  --> ⊢ … ∧ ∫ (x : ℂ), ∫ (y : Dir), ‖combed σ q (x, y)‖ ^ 2 ∂𝕊 ∂route = ∫ (x : ℂ), ∫ (y : Dir), ‖combed σ (U q) (x, y)‖ ^ 2 ∂𝕊 ∂route
  exact ⟨hi q, congrArg _ (funext fun z => by
    --> z : ℂ  ⊢ ∫ (y : Dir), ‖combed σ q (z, y)‖ ^ 2 ∂𝕊 = ∫ (y : Dir), ‖combed σ (U q) (z, y)‖ ^ 2 ∂𝕊
    simpa only [← U.map_smul, hσ.invariant, combed] using
      integral_dir_comp U fun n => ‖comb (fun m => σ (pole m • n) (U q)) z‖ ^ 2)⟩

/-- Bounds on a comb at the nodes make its squared norm a spectrum. In the strip we need no
cancellation, since the midpoint rule converges so fast. -/
theorem isSpectrum_combSq
    (h : ∀ j, NormLe (route.prod 𝕊) (combed σ (thin_number j • Dir.up)) (N (min j move_count))) :
    IsSpectrum (combSq σ) ((∑ i ∈ range thin_count, thin_gain i * M) ^ 2) N := by
  have := hσ.continuous.measurable
  --> this : Measurable fun p => σ p.1 p.2
  refine ⟨H.strip_mean_sq
      (fun p => .sum _ H.tube_pos fun m _ => ((hσ.tube _).ray .up).const_mul le_rfl)
      (by unfold combed; fun_prop) ?_,
    fun k => (H.integral_sq_combed hσ (by simp [Dir.norm_smul])).2,
    fun _ => integral_nonneg fun _ => sq_nonneg _, (h · |>.integral_le)⟩
  --> ⊢ NormLe (route.prod 𝕊) (fun x => ↑(∑ i ∈ poles, ‖tooth i x.1‖ * M)) (∑ i ∈ range thin_count, thin_gain i * M)
  push_cast
  --> ⊢ NormLe (route.prod 𝕊) (fun x => ∑ x_1 ∈ poles, ↑‖tooth x_1 x.1‖ * ↑M) …
  exact H.normLe_teeth (u := (‖·‖)) (f := fun _ _ => M) (by fun_prop) (by simp)
    fun _ _ => .of_bound (by fun_prop) (.of_forall fun _ =>
      (Complex.norm_of_nonneg ((norm_nonneg _).trans ((hσ.tube 0).norm_le 0))).le)

end

variable (h : IsSpectrum (combSq σ) (M ^ 2) N) (h' : Sampled g M' N')
include h h'

/-- **The norm of the energy**, if either charge is neutral. -/
theorem hasNorm (zero : (∀ x, σ x 0 = 0) ∨ g 0 = 0) :
    HasNorm σ g √(8 * spectralSum ((M * M') ^ 2) fun j => N j * N' j) := by
  obtain ⟨hi, le⟩ := H.integral_le_spectralSum (h.mul (H.isSpectrum_sphereSq h'))
    (by obtain e | e := zero <;> simp [combSq, combed, comb, sphereSq, e])
  --> hi : IntegrableOn (fun k => combSq σ k * sphereSq g k / k ^ 2) (Set.Ioi 0) volume
  --> le : ∫ (k : ℝ) in Set.Ioi 0, combSq σ k * sphereSq g k / k ^ 2 ≤ spectralSum (M ^ 2 * M' ^ 2) fun j => N j * N' j
  have := h.measurable
  --> this : Measurable (combSq σ)
  refine (normLe_radial_mul (R := fun k => 4 * π / k ^ 2 * √(combSq σ k))
    (by fun_prop) h'.continuous (hi.const_mul ((4 * π) ^ 2)) fun k hk => le_of_eq ?_).mono ?_
  --> k : ℝ;  hk : k > 0
  --> ⊢ k ^ 2 * ((4 * π / k ^ 2 * √(combSq σ k)) ^ 2 * sphereSq g k) = (4 * π) ^ 2 * (combSq σ k * sphereSq g k / k ^ 2)
  · rw [mul_pow, sq_sqrt (h.nonneg k)]; /-> ⊢ k ^ 2 * ((4 * π / k ^ 2) ^ 2 * combSq σ k * sphereSq g k) = (4 * π) ^ 2 * (combSq σ k * sphereSq g k / k ^ 2) -/ field
  --> ⊢ √(4 * π * ∫ (k : ℝ) in Set.Ioi 0, (4 * π) ^ 2 * (combSq σ k * sphereSq g k / k ^ 2)) ≤ √((2 * π) ^ 3) * …
  · grw [integral_const_mul, le, ← sqrt_mul (by positivity), mul_pow M]
    --> ⊢ √(4 * π * ((4 * π) ^ 2 * spectralSum (M ^ 2 * M' ^ 2) fun j => N j * N' j)) ≤ √((2 * π) ^ 3 * (8 * spectralSum (M ^ 2 * M' ^ 2) fun j => N j * N' j))
    exact le_of_eq (congrArg _ (by ring))

/-- If both charges are neutral, then their energy has a bounded transform. So after smearing over a
ball of radius `a`, its squared norm falls like `1 / a³`. -/
theorem hasNorm_ball (zero : ∀ x, σ x 0 = 0) (zero' : g 0 = 0) (ha : 0 < a) :
    HasNorm σ (fun q => ballWave (a * ‖q‖) * g q) (√(3 * π / (move_step * a ^ 3)) *
      √(8 * spectralSum ((M * (2 / thin_tube) * M') ^ 2) fun j => N j / thin_number j * N' j)) := by
  -- Each neutral charge cancels one `1 / k²`, and the quotient is bounded by its integral.
  obtain ⟨F, hF, e, -⟩ := H.exists_quotient h (by simp [combSq, combed, comb, zero])
  --> F : ℝ → ℝ;  hF : IsSpectrum F (2 * M ^ 2 / thin_tube ^ 2) fun j => N j / thin_number j
  --> e : ∀ (k : ℝ), k ≠ 0 → F k = combSq σ k / k ^ 2
  obtain ⟨G, -, e', le⟩ :=
    H.exists_quotient (hF.mul (H.isSpectrum_sphereSq h')) (by simp [sphereSq, zero'])
  --> G : ℝ → ℝ;  e' : ∀ (k : ℝ), k ≠ 0 → G k = F k * sphereSq g k / k ^ 2
  --> le : ∀ (k : ℝ), move_step * G k ≤ 2 * spectralSum (2 * (2 * M ^ 2 / thin_tube ^ 2 * M' ^ 2)) fun j => N j / thin_number j * N' j
  rw [show 2 * (_ * M' ^ 2) = (M * (2 / thin_tube) * M') ^ 2 by ring] at le
  --> le : ∀ (k : ℝ), move_step * G k ≤ 2 * spectralSum ((M * (2 / thin_tube) * M') ^ 2) fun j => N j / thin_number j * N' j
  generalize spectralSum .. = S at *
  --> S : ℝ;  le : ∀ (k : ℝ), move_step * G k ≤ 2 * S
  --> ⊢ HasNorm σ (fun q => ↑(ballWave (a * ‖q‖)) * g q) (√(3 * π / (move_step * a ^ 3)) * √(8 * S))
  obtain ⟨_, _⟩ := And.intro h.measurable H.step_pos
  -- That leaves the norm of the ball, which we know exactly.
  --> left✝ : Measurable (combSq σ);  right✝ : 0 < move_step
  refine ((normLe_radial_mul (R := fun k => 4 * π / k ^ 2 * √(combSq σ k) * ballWave (a * k))
    (by unfold ballWave; fun_prop) h'.continuous
    ((Integrable.of_integral_ne_zero ((integral_ballWave_sq ha).trans_ne (by positivity))).const_mul
      ((4 * π) ^ 2 * (2 * S) / move_step)) fun k hk => ?_).mono ?_).congr
    fun q => by rw [Complex.ofReal_mul, mul_assoc]; /-> q : Space  ⊢ ↑(4 * π / ‖q‖ ^ 2 * √(combSq σ ‖q‖)) * (↑(ballWave (a * ‖q‖)) * g q) = ↑(coulombHat q * √(combSq σ ‖q‖)) * … q -/ rfl
  --> k : ℝ;  hk : k > 0
  --> ⊢ k ^ 2 * ((4 * π / k ^ 2 * √(combSq σ k) * ballWave (a * k)) ^ 2 * sphereSq g k) ≤ (4 * π) ^ 2 * (2 * S) / move_step * (k ^ 2 * ballWave (a * k) ^ 2)
  · grw [← le k, e' k hk.ne', e k hk.ne', mul_pow, mul_pow, sq_sqrt (h.nonneg k)]
    --> ⊢ k ^ 2 * ((4 * π / k ^ 2) ^ 2 * combSq σ k * ballWave (a * k) ^ 2 * sphereSq g k) ≤ (4 * π) ^ 2 * (move_step * (combSq σ k / k ^ 2 * sphereSq g k / k ^ 2)) / move_step * (k ^ 2 * ballWave (a * k) ^ 2)
    exact le_of_eq (by field)
  --> ⊢ √(4 * π * ∫ (k : ℝ) in Set.Ioi 0, (4 * π) ^ 2 * (2 * S) / move_step * (k ^ 2 * ballWave (a * k) ^ 2)) ≤ √((2 * π) ^ 3) * …
  · rw [integral_const_mul, integral_ballWave_sq ha, ← sqrt_mul (by positivity),
      ← sqrt_mul (by positivity)]
    --> ⊢ √(4 * π * ((4 * π) ^ 2 * (2 * S) / move_step * (3 * π / (2 * a ^ 3)))) ≤ √((2 * π) ^ 3 * (3 * π / (move_step * a ^ 3) * (8 * S)))
    exact le_of_eq (congrArg _ (by ring))

end ThinChecks

end Jellium.Sharp.Thin

end

end Jellium.Upper.Sharp.Thinning.Spectrum

section Jellium.Upper.Sharp.Thinning.Tables

/-!
# The checker's norms of the energies

The file `Spectrum` needs bounds on our comb and on the other charge, at the nodes of a midpoint
rule for the wave number. They come from the partial waves of the charges, at the lengths of both
rules. To save memory, the checker keeps these tables inside `thin_total`, so we name them again
here.

The index `i` is a length, `j` a wave number, `l` a degree and `m` a filter. A factor `t` multiplies
the tips: it is 0 for the cloud, 1 for the whole charge, and a Gaussian for the blurred one.

## Main statements

* `ThinChecks.isSpectrum_own`: the norm of our comb at each node.
* `ThinChecks.hasNorm_filtered`: the norm of its energy with the other dipole, after a filter.
-/

open MeasureTheory Real Finset Numerics Jellium.Math Jellium.Kick Jellium.Dipoles
open scoped Shortcuts

noncomputable section

namespace Jellium.Sharp.Thin

/-- Partial wave `l` of the cloud and `t` times the tips, for wave number `j` and length `i`. -/
def wave (t : ℝ) (j l i : ℕ) : ℝ :=
  (if thin_degrees j ≤ l then 0 else cloudWave (thin_length i) j l) +
    t * if thin_degrees j ≤ l then 0 else
      2 * sharp_quarter l (thin_tip i 0) (thin_tip i 1) *
        sharp_wave l (thin_length i * thin_number j / 2)

/-- What the partial waves `wave` miss, in the root mean square over the axis. At the last wave
number we keep none, so there it bounds the whole charge. -/
def waveError (t : ℝ) (j i : ℕ) : ℝ :=
  if j = move_count then move_cloud_beyond (thin_number j) + t * thin_tips i else
    move_cloud_error j + √(∑ l ∈ range move_degrees,
        if l < thin_degrees j then 0 else cloudWave (thin_length i) j l ^ 2) +
      t * (2 * thin_tip_norm i *
        (sharp_wave_tail (thin_degrees j) (thin_length i * thin_number j / 2) +
          thin_degrees j * 1e-16) + 2 * thin_tip_error i)

/-- The norm of a comb with `L` partial waves `a`, and with the errors `ε`. -/
def combNorm (L : ℕ) (a : ℕ → ℕ → ℝ) (ε : ℕ → ℝ) : ℝ :=
  √(∑ l ∈ range L, ∑ i ∈ range thin_count,
      a l i * ∑ n ∈ range thin_count, thin_folded (l % 2) i n * a l n) +
    ∑ i ∈ range thin_count, thin_gain i * ε i

/-- A bound on the norm of the comb of the cloud and `t` times the tips, over the route and the
axis, at wave number `j`. -/
def own (t j : ℕ) : ℝ := combNorm (thin_degrees j) (wave t j) (waveError t j)

/-- The charge of the other dipole, whose tips we blur. -/
def blurred : Charge := fun x q => dataMove.cloud x q + gaussian thin_rate q * dataMove.tips x q

/-- A bound on the root mean square of the `blurred` charge of length `i`, at wave number `j`. -/
def other (i j : ℕ) : ℝ :=
  √(∑ l ∈ range (thin_degrees j), wave (thin_bell j) j l i ^ 2) + waveError (thin_bell j) j i

/-- The transform of filter `m`, which smears a charge over two balls. -/
def smear (m : ℕ) (q : Space) : ℂ :=
  ballWave (thin_smear m 0 * ‖q‖) * ballWave (thin_smear m 1 * ‖q‖)

/-- A bound on the norm of the energy between our comb and the `blurred` charge of length `i`, after
filter `m`. -/
def filtered (i m : ℕ) : ℝ :=
  letI norm (p : ℕ) := √(8 * spectralSum
    ((thin_own_size * (2 / thin_tube) ^ p *
      (exp (thin_tube * thin_smear m 0) * thin_other_size)) ^ 2)
    fun j => own 1 j / thin_number j ^ p * (thin_filter m j * other i j))
  if 0 < thin_smear m 1 then √(3 * π / (move_step * thin_smear m 1 ^ 3)) * norm 1 else norm 0

/-- A Gaussian that falls no faster than the transforms of a cloud and of a blurred tip. -/
abbrev envelope : Space → ℝ := gaussian (min (move_rate 0 / 2) thin_rate)

variable {i m : ℕ} {M : ℝ} {σ : Charge}

/-- Folding a quadratic form doesn't change it. -/
theorem sum_folded (p N : ℕ) (x : ℕ → ℝ) :
    ∑ i ∈ range N, x i * ∑ n ∈ range N, thin_folded p i n * x n =
      ∑ i ∈ range N, x i * ∑ n ∈ range N, thin_form p i n * x n := by
  rw [← sub_eq_zero, ← neg_eq_self]
  --> ⊢ -(… - …) = ∑ i ∈ range N, x i * ∑ n ∈ range N, thin_folded p i n * x n - ∑ i ∈ range N, x i * ∑ n ∈ range N, thin_form p i n * x n
  simp only [mul_sum, ← sum_sub_distrib, ← sum_neg_distrib]
  --> ⊢ ∑ x_1 ∈ range N, ∑ x_2 ∈ range N, -(x x_1 * (thin_folded p x_1 x_2 * x x_2) - x x_1 * (thin_form p x_1 x_2 * x x_2)) = ∑ x_1 ∈ range N, ∑ x_2 ∈ range N, (x x_1 * (thin_folded p x_1 x_2 * x x_2) - x x_1 * (thin_form p x_1 x_2 * x x_2))
  rw [sum_comm]
  --> ⊢ ∑ y ∈ range N, ∑ x_1 ∈ range N, -(x x_1 * (thin_folded p x_1 y * x y) - x x_1 * (thin_form p x_1 y * x y)) = …
  congr! 2
  --> a✝¹ : x✝¹ ∈ range N;  a✝ : x✝ ∈ range N
  --> ⊢ -(x x✝ * (thin_folded p x✝ x✝¹ * x x✝¹) - x x✝ * (thin_form p x✝ x✝¹ * x x✝¹)) = x x✝¹ * (thin_folded p x✝¹ x✝ * x x✝) - x x✝¹ * (thin_form p x✝¹ x✝ * x x✝)
  grind [thin_folded]

theorem gaussian_le_envelope (q : Space) :
    gaussian (move_rate 0 / 2) q ≤ envelope q ∧ gaussian thin_rate q ≤ envelope q := by
  constructor <;> unfold envelope gaussian <;> gcongr <;> simp

theorem gaussian_node (j : ℕ) (ω : Dir) : gaussian thin_rate (thin_number j • ω) = thin_bell j := by
  rw [gaussian, Dir.norm_smul, sq_abs, thin_bell]

namespace ThinChecks

variable (H : ThinChecks)
include H

/-! ### Bounds in the tube -/

theorem envelope_rate : 0 < min (move_rate 0 / 2) thin_rate :=
  lt_min (half_pos H.charges.low.rate_pos) H.rate_pos

theorem tube_const {g : Space → ℂ} (h : Tube thin_tube (M * envelope ·) g) :
    Tube thin_tube (fun _ => M) g :=
  h.mono fun q => mul_le_of_le_one_right
    (nonneg_of_mul_nonneg_left ((norm_nonneg _).trans (h.norm_le 0)) (gaussian_pos ..))
    (gaussian_le_one H.envelope_rate.le q)

/-- In the tube, the cloud, the blur and the blurred charge are below multiples of the
`envelope`. -/
theorem tube_soft (x : Space) :
    Tube thin_tube (move_charge_size 0 * envelope ·) (dataMove.cloud x) ∧
    Tube thin_tube (thin_swell * envelope ·) (gaussian thin_rate ·) ∧
    Tube thin_tube (thin_other_size * envelope ·) (blurred x) := by
  obtain ⟨low, _, _⟩ := And.intro H.charges.low H.charges.low.size_nonneg
  --> low : dataMove.Envelope (move_tube 0) (move_rate 0) (move_height 0)
  --> left✝ : 0 ≤ kernelSize (move_rate 0) (move_height 0)
  --> right✝ : 0 ≤ kernelSize (2 * move_rate 0) (move_height 0 ^ 2)
  have swell : 1 ≤ thin_swell := one_le_exp (by positivity [H.rate_pos])
  have cloud := (low.tube_cloud x).mono fun q =>
    mul_le_mul_of_nonneg_left (gaussian_le_envelope q).1 ‹_›
  --> cloud : Tube (2 * move_tube 0) (fun q => kernelSize (2 * move_rate 0) (move_height 0 ^ 2) * envelope q) (dataMove.cloud x)
  have blur : Tube thin_tube (thin_swell * envelope ·) (gaussian thin_rate ·) :=
    (tube_gaussian H.tube_pos H.rate_pos.le).mono fun q =>
      mul_le_mul_of_nonneg_left (gaussian_le_envelope q).2 (exp_nonneg _)
  rw [thin_other_size, show move_charge_size 0 = chargeSize (move_rate 0) (move_height 0) from rfl,
    chargeSize]
  --> ⊢ Tube thin_tube (fun x => (2 * kernelSize (move_rate 0) (move_height 0) + kernelSize (2 * move_rate 0) (move_height 0 ^ 2)) * envelope x) (dataMove.cloud x) ∧ … ∧ Tube thin_tube (fun x => thin_swell * (2 * kernelSize (move_rate 0) (move_height 0) + kernelSize (2 * move_rate 0) (move_height 0 ^ 2)) * envelope x) (blurred x)
  refine ⟨cloud.mono ?_, blur, (cloud.add (blur.mul (low.tube_tips x))).mono ?_⟩ <;> intro q <;>
    have : 0 < envelope q := gaussian_pos ..
  --> q : Space;  this : 0 < envelope q  ⊢ … * envelope q ≤ … * envelope q
  · gcongr; /-> ⊢ kernelSize (2 * move_rate 0) (move_height 0 ^ 2) ≤ 2 * kernelSize (move_rate 0) (move_height 0) + kernelSize (2 * move_rate 0) (move_height 0 ^ 2) -/ linarith
  --> q : Space;  this : 0 < envelope q
  --> ⊢ … * envelope q + thin_swell * envelope q * (2 * …) ≤ thin_swell * (2 * kernelSize (move_rate 0) (move_height 0) + …) * envelope q
  · linear_combination kernelSize (2 * move_rate 0) (move_height 0 ^ 2) * envelope q * swell

theorem isCharge_cloud : IsCharge thin_tube (move_charge_size 0) dataMove.cloud :=
  ⟨dataMove.continuous_cloud, fun x => H.tube_const (H.tube_soft x).1, dataMove.cloud_map⟩

/-! ### Bounds at the nodes -/

theorem bell_mem (j : ℕ) : thin_bell j ∈ Set.Icc 0 (thin_bell (min j move_count)) := by
  obtain ⟨_, _, le⟩ := And.intro H.rate_pos (H.number_mem j)
  --> left✝¹ : 0 < thin_rate;  left✝ : 0 < thin_number (min j move_count)
  --> le : thin_number (min j move_count) ≤ thin_number j
  exact ⟨exp_nonneg _, by simp only [thin_bell, neg_mul]; /-> ⊢ rexp (-(thin_rate * thin_number j ^ 2)) ≤ rexp (-(thin_rate * thin_number (min j move_count) ^ 2)) -/ gcongr⟩

theorem norm_kernel_le (hi : i < thin_count) (n : Dir) :
    ‖dataMove.kernel (thin_length i • n)‖ ≤ thin_tips i / 2 := by
  rw [dataMove.kernel_smul, thin_tips, mul_div_cancel_left₀ _ two_ne_zero]
  --> ⊢ ‖dataMove.kernel (thin_length i • ↑Dir.up)‖ ≤ thin_tip_norm i + thin_tip_error i
  exact (norm_le_insert' _ ⟨thin_tip i 0, thin_tip i 1⟩).trans (add_le_add
    (Complex.norm_eq_sqrt_sq_add_sq _).le (H.charges.norm_kernel_sub_le (H.length i hi).1))

/-- At any node, the cloud with `t` times the tips is within `waveError` of its partial waves. The
last node stands for all that follow, and has none. -/
theorem nearSeries_wave (hi : i < thin_count) (j : ℕ) (t : ℕ → ℝ) :
    letI J := min j move_count
    t j ∈ Set.Icc 0 (t J) →
    NearSeries (fun c => dataMove.cloudAt (thin_length i) (thin_number j) c +
        t j * dataMove.tipsAt (thin_length i) (thin_number j) c)
      (thin_degrees J) (wave (t J) J · i) (waveError (t J) J i) := by
  intro ht
  --> ht : t j ∈ Set.Icc 0 (t (min j move_count))
  obtain ⟨⟨pos, longest⟩, low, le⟩ := And.intro (H.length i hi) (H.number_mem j)
  --> pos : 0 < thin_length i;  longest : thin_length i ≤ move_longest
  --> low : 0 < thin_number (min j move_count);  le : thin_number (min j move_count) ≤ thin_number j
  have factor := (Complex.norm_of_nonneg ht.1).trans_le ht.2
  --> factor : ‖↑(t j)‖ ≤ t (min j move_count)
  obtain lt | ge := lt_or_ge j move_count
  --> lt : j < move_count
  · have cloud := (H.charges.nearSeries_cloudWave pos longest (lt.trans_le le_self_add)).resize
      (fun l hl => by simp [cloudWave, hl.not_gt]) (thin_degrees j)
    --> cloud : NearSeries (dataMove.cloudAt (thin_length i) (move_number j)) (thin_degrees j) (fun x => ↑(cloudWave (thin_length i) j x)) (move_cloud_error j + √(∑ l ∈ range move_degrees, if l < thin_degrees j then 0 else ‖↑(cloudWave (thin_length i) j l)‖ ^ 2))
    rw [move_number, ite_eq_left lt] at cloud
    --> cloud : NearSeries (dataMove.cloudAt (thin_length i) (sharp_mid move_step j)) (thin_degrees j) … …
    rw [min_eq_left lt.le] at factor low ⊢
    --> low : 0 < thin_number j;  factor : ‖↑(t j)‖ ≤ t j
    --> ⊢ NearSeries … (thin_degrees j) (fun x => ↑(wave (t j) j x i)) (waveError (t j) j i)
    refine (cloud.add ((dataMove.nearSeries_tips (k := thin_number j)
      (H.charges.norm_kernel_sub_le pos) (by positivity) _).const_mul factor)).of_eq
      (fun _ _ => rfl) (fun l hl => ?_) (le_of_eq ?_)
    --> l : ℕ;  hl : l < thin_degrees j
    --> ⊢ ↑(cloudWave (thin_length i) j l) + ↑(t j) * ↑(2 * (Complex.I ^ l * { re := move_kernel 0 (thin_length i), im := move_kernel 1 (thin_length i) }).re * sharp_wave l (thin_length i * thin_number j / 2)) = ↑(wave (t j) j l i)
    · simp [wave, hl.not_ge, sharp_quarter_eq, thin_tip]
    --> ⊢ move_cloud_error j + √(∑ l ∈ range move_degrees, if l < thin_degrees j then 0 else ‖↑(cloudWave (thin_length i) j l)‖ ^ 2) + t j * (2 * ‖{ re := move_kernel 0 (thin_length i), im := move_kernel 1 (thin_length i) }‖ * (sharp_wave_tail (thin_degrees j) (thin_length i * thin_number j / 2) + ↑(thin_degrees j) * 1e-16) + 2 * move_kernel_error (thin_length i)) = waveError (t j) j i
    · simp only [waveError, lt.ne, ite_false, Complex.norm_real, norm_eq_abs, sq_abs]
      --> ⊢ move_cloud_error j + √(∑ x ∈ range move_degrees, if x < thin_degrees j then 0 else cloudWave (thin_length i) j x ^ 2) + … = move_cloud_error j + √(∑ l ∈ range move_degrees, if l < thin_degrees j then 0 else cloudWave (thin_length i) j l ^ 2) + t j * (2 * thin_tip_norm i * (sharp_wave_tail (thin_degrees j) (thin_length i * thin_number j / 2) + ↑(thin_degrees j) * 1e-16) + 2 * thin_tip_error i)
      rw [Complex.norm_eq_sqrt_sq_add_sq]; /-> ⊢ … + t j * (2 * √(….re ^ 2 + { re := move_kernel 0 (thin_length i), im := move_kernel 1 (thin_length i) }.im ^ 2) * … + …) = … -/ rfl
  -- From the last node on, we bound the cloud and the tips by their moduli.
  --> ge : move_count ≤ j
  rw [min_eq_right ge] at factor low le ⊢
  --> low : 0 < thin_number move_count;  le : thin_number move_count ≤ thin_number j
  --> factor : ‖↑(t j)‖ ≤ t move_count
  --> ⊢ NearSeries … (thin_degrees move_count) (fun x => ↑(wave (t move_count) move_count x i)) (waveError (t move_count) move_count i)
  refine .of_le (by fun_prop) fun c hc => ?_
  --> c : ℝ;  hc : c ∈ Set.Icc (-1) 1
  --> ⊢ ‖… - zonalSum (thin_degrees move_count) … c‖ ≤ waveError (t move_count) move_count i
  rw [H.last, zonalSum, sum_range_zero, sub_zero, waveError, ite_eq_left rfl, dataMove.tipsAt_eq hc]
  --> ⊢ ‖… + ↑(t j) * ↑(2 * dataMove.kernel (thin_length i • ↑Dir.up) * Complex.exp (↑(thin_length i * thin_number j / 2) * (↑c * Complex.I))).re‖ ≤ move_cloud_beyond (thin_number move_count) + t move_count * thin_tips i
  refine norm_add_le_of_le (H.charges.norm_cloud_le _ (by rw [Dir.norm_smul]; /-> ⊢ |thin_number move_count| ≤ |thin_number j| -/ gcongr))
    (norm_mul_le_of_le factor ?_)
  --> ⊢ ‖…‖ ≤ thin_tips i
  grw [Complex.norm_real, norm_eq_abs, Complex.abs_re_le_norm, norm_mul, norm_mul,
    H.norm_kernel_le hi]
  --> ⊢ ‖2‖ * (thin_tips i / 2) * ‖…‖ ≤ thin_tips i
  simp [Complex.norm_exp, mul_div_cancel₀]

theorem nearSeries_charge (hi : i < thin_count) (j : ℕ) :
    letI J := min j move_count
    NearSeries ((dataMove.ofLength (thin_length i)).profile (thin_number j)) (thin_degrees J)
      (wave 1 J · i) (waveError 1 J i) :=
  (H.nearSeries_wave hi j (fun _ => 1) (by simp)).of_eq
    (fun _ _ => by simpa [add_comm] using! (dataMove.charge_eq ..).symm) (fun _ _ => rfl) le_rfl

/-- **The norm of a comb.** Its partial waves are orthogonal, while their errors add up. -/
theorem normLe_combed (hσ : IsCharge thin_tube M σ) {k : ℝ} {L : ℕ} {b : ℕ → ℕ → ℝ} {ε : ℕ → ℝ}
    (near : ∀ i < thin_count,
      NearSeries (Charge.profile (fun n => σ (thin_length i • n)) k) L (b · i) (ε i)) :
    NormLe (route.prod 𝕊) (combed σ (k • Dir.up)) (combNorm L b ε) := by
  -- Degree `l` has the parity `(-1) ^ l` in the length, so its comb has a known norm.
  let a (l) (m : ℕ × ℕ) : ℂ := (((-1) ^ l) ^ m.2 : ℝ) * b l m.1
  have each (l) (_ : l ∈ range L) :=
    H.hasGram_route.integral_sq_comb (σ := (-1) ^ l) (by simp [← mul_pow]) (b l ·)
  -- Parseval's identity over the axis adds up the squares of these norms.
  have series := normLe_of_slices
    (F := fun p : ℂ × Dir => zonalSum L (fun l => comb (a l) p.1) (inner ℝ Dir.up.1 p.2))
    (normLe_sqrt (integrable_finsetSum _ (each · · |>.1)) (fun _ => by positivity)
      ((integral_finsetSum _ (each · · |>.1)).trans (sum_congr rfl (each · · |>.2))).le)
    (fun z => ((normLe_zonalSum _ fun l => comb (a l) z).comp Dir.up.measurePreserving_inner).mono
      (Complex.re_le_norm (√_ : ℝ)))
    (Measurable.aestronglyMeasurable (by unfold zonalSum; /-> ⊢ Measurable fun p => ∑ l ∈ range L, (fun l => comb (a l) p.1) l * ↑(zonal l (inner ℝ ↑Dir.up ↑p.2)) -/ fun_prop))
  refine ((series.mono (le_of_eq ?_)).add (H.normLe_teeth
    (f := fun m n => σ (pole m • n) (k • Dir.up) - zonalSum L (a · m) (inner ℝ Dir.up.1 n))
    measurable_id (fun _ => rfl) fun ⟨i, s⟩ hm => ?_)).congr fun p => ?_
  · simp only [sum_folded]
    simp only [thin_form, thin_gram, ← sum_add_distrib, mul_sum, sum_mul,
      ← neg_one_pow_eq_pow_mod_two]
    congr! 5; simp; /-> a✝³ : x✝³ ∈ range L;  a✝² : x✝² ∈ range thin_count;  a✝¹ : x✝¹ ∈ range thin_count;  a✝ : x✝ ∈ range thin_legs  ⊢ (long) -/ ring
  --> x✝ : ℕ × ℕ;  i s : ℕ;  hm : (i, s) ∈ poles
  --> ⊢ NormLe 𝕊 (fun n => σ (pole (i, s) • ↑n) (k • ↑Dir.up) - zonalSum L (fun x => a x (i, s)) (inner ℝ ↑Dir.up ↑n)) (ε (i, s).1)
  · -- The negative length has the opposite axis.
    let turn (n : Dir) : Dir := ⟨(-1 : ℝ) ^ s • n, by simp [norm_smul]⟩
    refine ((near i (mem_poles.1 hm).1).comp (turn .up).measurePreserving_inner).congr fun n => ?_
    --> n : Dir
    --> ⊢ Charge.profile (fun n => σ (thin_length i • n)) k (inner ℝ ↑(turn Dir.up) ↑n) - zonalSum L (fun x => ↑(b x i)) (inner ℝ ↑(turn Dir.up) ↑n) = …
    have axis : pole (i, s) • n.1 = thin_length i • (turn n).1 := by
      simp only [turn, pole, thin_pole]; /-> ⊢ ((-1) ^ s * thin_length i) • ↑n = thin_length i • (-1) ^ s • ↑n -/ module
    rw [axis, eq_profile_of_map hσ.invariant]
    --> ⊢ … = Charge.profile (fun n => σ (thin_length i • n)) k (inner ℝ ↑Dir.up ↑(turn n)) - …
    simp only [turn, real_inner_smul_left, real_inner_smul_right]
    --> ⊢ Charge.profile (fun n => σ (thin_length i • n)) k ((-1) ^ s * inner ℝ ↑Dir.up ↑n) - zonalSum L (fun x => ↑(b x i)) ((-1) ^ s * inner ℝ ↑Dir.up ↑n) = Charge.profile (fun n => σ (thin_length i • n)) k ((-1) ^ s * inner ℝ ↑Dir.up ↑n) - …
    refine congrArg (_ - ·) (sum_congr rfl fun l _ => ?_)
    --> l : ℕ;  x✝ : l ∈ range L
    --> ⊢ (fun x => ↑(b x i)) l * ↑(zonal l ((-1) ^ s * inner ℝ ↑Dir.up ↑n)) = (fun x => a x (i, s)) l * ↑(zonal l (inner ℝ ↑Dir.up ↑n))
    obtain e | e := neg_one_pow_eq_or ℝ s <;> simp only [a, pow_right_comm _ l, e] <;>
      simp [zonal_neg]
    --> e : (-1) ^ s = -1
    --> ⊢ ↑(b l i) * ((-1) ^ l * ↑(zonal l (inner ℝ ↑Dir.up ↑n))) = (-1) ^ l * ↑(b l i) * ↑(zonal l (inner ℝ ↑Dir.up ↑n))
    ring
  --> p : ℂ × Dir
  --> ⊢ zonalSum L (fun l => comb (a l) p.1) (inner ℝ ↑Dir.up ↑p.2) + ∑ m ∈ poles, id (tooth m p.1) * (σ (pole m • ↑p.2) (k • ↑Dir.up) - zonalSum L (fun x => a x m) (inner ℝ ↑Dir.up ↑p.2)) = combed σ (k • ↑Dir.up) p
  · simp only [mul_sub, sum_sub_distrib, zonalSum, comb, combed, mul_sum, sum_mul, mul_assoc,
      sum_comm (s := poles), id, add_sub_cancel]

/-- The spectrum of our comb. -/
theorem isSpectrum_own (t : ℕ) (hσ : IsCharge thin_tube (move_charge_size 0) σ)
    (e : ∀ x q, σ x q = dataMove.cloud x q + t * dataMove.tips x q) :
    IsSpectrum (combSq σ) (thin_own_size ^ 2) (own t) :=
  H.isSpectrum_combSq hσ fun j => H.normLe_combed hσ fun _ hi =>
    funext₂ e ▸ H.nearSeries_wave hi j (fun _ => t) (by simp)

theorem isSpectrum_charge : IsSpectrum (combSq dataMove.charge) (thin_own_size ^ 2) (own 1) :=
  H.isSpectrum_own 1 H.charges.low.isCharge (by simp [dataMove.charge_eq, add_comm])

theorem sampled_filter {f : Space → ℂ} (N : ℕ → ℝ) (h : IsFilter thin_tube M f)
    (le : ∀ j (ω : Dir), ‖f (thin_number j • ω)‖ ≤ N (min j move_count)) : Sampled f M N :=
  ⟨h.continuous, h.tube H.tube_pos,
    fun j => .of_bound (h.continuous.comp (by fun_prop)).aestronglyMeasurable (.of_forall (le j))⟩

theorem isFilter_smear (hm : m < thin_filters + 1) :
    IsFilter thin_tube (thin_filter_size m) (smear m) :=
  (isFilter_ballWave (H.smears m hm).1).mul (isFilter_ballWave (H.smears m hm).2)

/-- **The norm of the energy with the other dipole**, after filter `m`, is at most `filtered`. -/
theorem hasNorm_filtered (hi : i < thin_count) (hm : m < thin_filters + 1) (n : Dir) :
    HasNorm dataMove.charge (fun q => smear m q * blurred (thin_length i • n) q)
      (filtered i m) := by
  have first := isFilter_ballWave (Y := thin_tube) (H.smears m hm).1
  --> first : IsFilter thin_tube (rexp (thin_tube * thin_smear m 0)) fun q => ↑(ballWave (thin_smear m 0 * ‖q‖))
  have ball (j) : ‖(ballWave (thin_smear m 0 * |thin_number j|) : ℂ)‖ ≤
      thin_filter m (min j move_count) := by
    rw [Complex.norm_real, abs_of_pos (show 0 < thin_number j from midNode_pos H.step_pos j)]
    --> ⊢ ‖ballWave (thin_smear m 0 * thin_number j)‖ ≤ thin_filter m (min j move_count)
    refine iteInduction (fun ⟨pos, lt⟩ => ?_) fun _ => abs_ballWave_le _
    --> x✝ : 0 < thin_smear m 0 * thin_number (min j move_count) ∧ min j move_count < move_count
    --> pos : 0 < thin_smear m 0 * thin_number (min j move_count);  lt : min j move_count < move_count
    --> ⊢ … ≤ |3 * ((sin (thin_smear m 0 * thin_number (min j move_count)) - thin_smear m 0 * thin_number (min j move_count) * cos (thin_smear m 0 * thin_number (min j move_count))) / (thin_smear m 0 * thin_number (min j move_count)) ^ 3)|
    rw [min_eq_left (by omega)] at pos ⊢
    --> pos : 0 < thin_smear m 0 * thin_number j
    --> ⊢ … ≤ |3 * ((sin (thin_smear m 0 * thin_number j) - thin_smear m 0 * thin_number j * cos (thin_smear m 0 * thin_number j)) / (thin_smear m 0 * thin_number j) ^ 3)|
    rw [← besselRed_one_eq pos.ne']; /-> ⊢ ‖ballWave (thin_smear m 0 * thin_number j)‖ ≤ |3 * besselRed 1 (thin_smear m 0 * thin_number j)| -/ rfl
  -- We sample the first ball at the nodes, together with the charge.
  have h : Sampled (fun q => ballWave (thin_smear m 0 * ‖q‖) * blurred (thin_length i • n) q)
      (exp (thin_tube * thin_smear m 0) * thin_other_size)
      fun j => thin_filter m j * other i j := by
    refine ⟨first.continuous.fun_mul (by unfold blurred; /-> ⊢ Continuous fun q => dataMove.cloud (thin_length i • ↑n) q + ↑(gaussian thin_rate q) * dataMove.tips (thin_length i • ↑n) q -/ fun_prop),
      (first.tube H.tube_pos).mul (H.tube_const (H.tube_soft _).2.2), fun j => ?_⟩
    --> j : ℕ
    --> ⊢ NormLe 𝕊 (fun ω => ↑(ballWave (thin_smear m 0 * ‖thin_number j • ↑ω‖)) * blurred (thin_length i • ↑n) (thin_number j • ↑ω)) (thin_filter m (min j move_count) * other i (min j move_count))
    have norm := (H.nearSeries_wave hi j _ (H.bell_mem j)).normLe.comp n.measurePreserving_inner
    --> norm : NormLe 𝕊 (fun z => dataMove.cloudAt (thin_length i) (thin_number j) (inner ℝ ↑n ↑z) + ↑(thin_bell j) * dataMove.tipsAt (thin_length i) (thin_number j) (inner ℝ ↑n ↑z)) (√(∑ l ∈ range (thin_degrees (min j move_count)), ‖↑(wave (thin_bell (min j move_count)) (min j move_count) l i)‖ ^ 2) + waveError (thin_bell (min j move_count)) (min j move_count) i)
    simpa [blurred, Dir.norm_smul, gaussian_node, eq_profile_of_map dataMove.cloud_map,
        eq_profile_of_map dataMove.tips_map, other, real_inner_comm, Move.cloudAt, Move.tipsAt]
      using norm.const_mul (ball j)
  -- A second ball uses instead that both charges are neutral.
  obtain zero | pos := (H.smears m hm).2.eq_or_lt
  --> zero : 0 = thin_smear m 1
  · simpa [filtered, smear, ← zero] using
      H.hasNorm H.isSpectrum_charge h (.inl dataMove.charge_zero)
  --> pos : 0 < thin_smear m 1
  · simpa only [filtered, smear, pos, ite_true, pow_one, ← mul_assoc (ballWave _ : ℂ),
        mul_comm (ballWave (thin_smear m 1 * _) : ℂ) (ballWave _)] using
      H.hasNorm_ball H.isSpectrum_charge h dataMove.charge_zero (by
        --> ⊢ ↑(ballWave (thin_smear m 0 * ‖0‖)) * blurred (thin_length i • ↑n) 0 = 0
        simpa [blurred, gaussian, dataMove.charge_eq, add_comm] using dataMove.charge_zero _) pos

end ThinChecks

end Jellium.Sharp.Thin

end

end Jellium.Upper.Sharp.Thinning.Tables

section Jellium.Upper.Sharp.Thinning.Soft

/-!
# The soft parts of the energy

At each point of route 0, we pair the comb of the energy with the density matrix, by the inequality
of Cauchy and Schwarz over the axis and the position. If the potential has a finite range, a ball of
positions is enough. Otherwise we need the cruder norms over all of space.

The energy is *soft* if its transform has no pole and falls like a Gaussian, in a whole tube of
complex wave vectors. Then it is smooth, and falls exponentially with the distance. Here `σ` is a
part of our charge, and `G` is the transform of a potential that moves with the other dipole `B`.

## Main statements

* `ThinChecks.exists_soft`: a filter makes the Coulomb energy soft.
* `ThinChecks.norm_energyDifference_le`: what the shells miss, by a ball of positions.
* `ThinChecks.norm_energyDifference_le_wide`: a bound that doesn't depend on the range.
-/

open MeasureTheory Real Finset Metric Numerics
open Jellium.Math Jellium.Kick Jellium.Growth Jellium.Dipoles
open scoped Shortcuts Topology

noncomputable section

namespace Jellium.Sharp.Thin

/-- The energy of the charge `σ` in the potential `G` has a transform below a Gaussian in the tube,
with the size `M` apart from the Coulomb factor. The energy of its comb has at most the norm `E`,
and the charge itself has the size `Q`. -/
structure IsSoft (σ : Charge) (Q : ℝ) (G : Space → ℂ) (M E : ℝ) : Prop where
  charge : IsCharge thin_tube Q σ
  continuous : Continuous G
  tube (x : Space) : Tube thin_tube (4 * π / thin_tube ^ 2 * M * envelope ·) fun q => G q * σ x q
  norm : NormLe volume (fun q => G q * √(combSq σ ‖q‖)) (√((2 * π) ^ 3) * E)

/-- The energy of the charge `σ` of the dipole `x`, if the potential with the transform `G` is moved
by `r`. -/
def energyAt (σ : Charge) (G : Space → ℂ) (x r : Space) : ℂ := kernelOf (fun q => G q * σ x q) (-r)

/-- The density matrix, by our length and axis, and the position of the other dipole. -/
abbrev seen (B : Dipole) (z : ℂ) (n : Dir) (r : Space) : ℂ :=
  joint (evenEnds (z • ofSpace n)) (ofDipole ((r, r) + B))

/-- The energy for the real length `d` times the density matrix for the complex length `z`,
integrated over the positions in `S`, and averaged over the axis. -/
def sensed (B : Dipole) (σ : Charge) (G : Space → ℂ) (S : Set Space) (d : ℝ) (z : ℂ) : ℂ :=
  ∫ p, energyAt σ G (d • p.1) p.2 * seen B z p.1 p.2 ∂(𝕊).prod (volume.restrict S)

/-- On `S`, the inequality of Cauchy and Schwarz holds for `F` as if its squared norm were `N`, in
the mean over the axes. If `neutral` is true, we ask this only for kernels with the integral 0,
which don't see a constant in `F`. -/
def Yields (S : Set Space) (neutral : Prop) (F : Dir → Space → ℂ) (N : ℝ) : Prop :=
  ∃ v, AxisMeanLe v N ∧
    ∀ n, 0 ≤ v n ∧ ∀ K a, Integrable K → NormLe volume K a →
      (neutral → ∫ r, K r = 0) → ‖∫ r in S, K r * F n r‖ ≤ a * √(v n)

variable {σ : Charge} {f g G : Space → ℂ} {M M' E Q R : ℝ} {B : Dipole} {j : ℕ} {S : Set Space}
  {F : Dir → Space → ℂ}

theorem MeanIntegralLe.yields (h : MeanIntegralLe (fun n => S.indicator (‖F n ·‖ ^ 2)) M)
    (hS : MeasurableSet S) (hF : ∀ n, Continuous (F n)) : Yields S False F M := by
  refine h.imp fun v => .imp_right fun h n => ?_
  --> v : Dir → ℝ;  h : ∀ (n : Dir), IntegralLe ((fun n => S.indicator fun x => ‖F n x‖ ^ 2) n) (v n)
  --> n : Dir
  --> ⊢ 0 ≤ v n ∧ ∀ (K : Space → ℂ) (a : ℝ), Integrable K volume → NormLe volume K a → (False → ∫ (r : Space), K r = 0) → ‖∫ (r : Space) in S, K r * F n r‖ ≤ a * √(v n)
  have pos := S.indicator_nonneg fun r _ => sq_nonneg ‖F n r‖
  --> pos : ∀ (a : Space), 0 ≤ S.indicator (fun r => ‖F n r‖ ^ 2) a
  obtain ⟨G, hG, le, total⟩ := h n
  --> G : Space → ℝ;  hG : Integrable G volume
  --> le : ∀ (t : Space), (fun n => S.indicator fun x => ‖F n x‖ ^ 2) n t ≤ G t
  --> total : ∫ (t : Space), G t ≤ v n
  refine ⟨(integral_nonneg pos).trans ((h n).integral_le pos), fun K a _ hK _ => ?_⟩
  --> K : Space → ℂ;  a : ℝ;  x✝¹ : Integrable K volume;  hK : NormLe volume K a
  --> x✝ : False → ∫ (r : Space), K r = 0
  simp only [← integral_indicator hS, Set.indicator_mul_right]
  --> ⊢ ‖∫ (x : Space), K x * S.indicator (F n) x ∂volume‖ ≤ a * √(v n)
  exact hK.norm_integral_le (.of_sq_le ((hF n).aestronglyMeasurable.indicator hS) hG
    (.of_forall fun r => (le r).trans' (by by_cases h : r ∈ S <;> simp [h])) total)

theorem HasNorm.potential (h : HasNorm σ g E) (e : ∀ᵐ q, G q = coulombHat q * g q) :
    NormLe volume (fun q => G q * √(combSq σ ‖q‖)) (√((2 * π) ^ 3) * E) := by
  refine ⟨h.memLp.ae_eq ?_, (congrArg _ (integral_congr_ae ?_)).trans_le h.le⟩ <;>
    filter_upwards [e] with q e <;> rw [e, Complex.ofReal_mul, mul_right_comm]

/-- It is enough to have the inequality for every axis and every neutral kernel. -/
theorem yields_univ
    (h : ∀ n K, ∀ a > 0,
      Integrable K → NormLe volume K a → ∫ r, K r = 0 → ‖∫ r, K r * F n r‖ ≤ a * M) :
    Yields .univ True F (M ^ 2) := by
  refine ⟨_, .const _, fun n => ⟨sq_nonneg _, fun K a hi hK zero => ?_⟩⟩
  --> n : Dir;  K : Space → ℂ;  a : ℝ;  hi : Integrable K volume;  hK : NormLe volume K a
  --> zero : True → ∫ (r : Space), K r = 0  ⊢ ‖∫ (r : Space) in Set.univ, K r * F n r‖ ≤ a * √(M ^ 2)
  have := hK.nonneg
  --> this : 0 ≤ a
  grw [setIntegral_univ, sqrt_sq_eq_abs, ← le_abs_self]
  --> ⊢ ‖∫ (x : Space), K x * F n x‖ ≤ a * M
  exact ge_of_tendsto (x := 𝓝[>] a) (continuous_mul_const M).continuousWithinAt
    (eventually_nhdsWithin_of_forall fun b (lt : a < b) =>
      h n K b (by linarith) hi (hK.mono lt.le) (zero trivial))

namespace ThinChecks

variable (H : ThinChecks)
include H

/-! ### Soft energies in space -/

/-- A filter `f` that vanishes at the origin makes the Coulomb energy with the charge `g` soft. -/
theorem exists_soft (hσ : IsCharge thin_tube Q σ) (hf : IsFilter thin_tube M f) (zero : f 0 = 0)
    (hg : Continuous g) (tube : ∀ x, Tube thin_tube (M' * envelope ·) fun q => g q * σ x q)
    (norm : HasNorm σ (fun q => f q * g q) E) :
    ∃ G, IsSoft σ Q G (M * M') E ∧ ∀ᵐ q, G q = coulombHat q * (f q * g q) := by
  obtain ⟨G, hG, e⟩ := hf.exists_coulomb H.tube_pos zero
  --> G : Space → ℂ;  hG : IsFilter thin_tube (4 * π / thin_tube ^ 2 * M) G
  --> e : ∀ (q : Space), q ≠ 0 → G q = ↑(coulombHat q) * f q
  have ae : ∀ᵐ q, G q * g q = coulombHat q * (f q * g q) :=
    (volume.ae_ne 0).mono fun q hq => by rw [e q hq, mul_assoc]
  exact ⟨_, ⟨hσ, hG.continuous.fun_mul hg,
    fun x => by simpa only [mul_assoc] using (hG.tube H.tube_pos).mul (tube x),
    norm.potential ae⟩, ae⟩

variable (h : IsSoft σ Q G M E)
include h

/-- A soft energy falls exponentially, whatever the dipole. So outside the radius `R` it has a bound
`b` with this small integral. -/
theorem exists_energyAt_le (hR : 0 ≤ R) :
    ∃ b, Integrable b ∧ (∀ r, 0 ≤ b r) ∧ (∀ x r, R ≤ ‖r‖ → ‖energyAt σ G x r‖ ≤ b r) ∧
      ∫ r, b r ≤ kernelSize (min (move_rate 0 / 2) thin_rate) (4 * π / thin_tube ^ 2 * M) *
        (4 * π * (R + 2 / thin_tube) ^ 2 * exp (-(thin_tube * R)) / thin_tube) := by
  have le (x r) := norm_kernelOf_le_of_tube (h.tube x) H.envelope_rate (-r)
  --> le : ∀ (x r : Space), ‖kernelOf (fun q => G q * σ x q) (-r)‖ ≤ kernelSize (min (move_rate 0 / 2) thin_rate) (4 * π / thin_tube ^ 2 * M) * rexp (-(thin_tube * ‖-r‖))
  obtain ⟨_, pos⟩ :=
    And.intro H.tube_pos (nonneg_of_mul_nonneg_left ((norm_nonneg _).trans (le 0 0)) (exp_pos _))
  --> left✝ : 0 < thin_tube
  --> pos : 0 ≤ kernelSize (min (move_rate 0 / 2) thin_rate) (4 * π / thin_tube ^ 2 * M)
  obtain ⟨b, hb, above, total⟩ := (integralLe_outside (f := fun r => exp (-(thin_tube * r)))
    (by fun_prop) (fun _ => exp_nonneg _) fun r hr =>
      ⟨(((((hasDerivAt_id' r).add_const (2 / thin_tube)).fun_pow 2).const_mul (4 * π)).fun_mul
          (hasDerivAt_const_mul thin_tube).fun_neg.exp).div_const thin_tube,
        by positivity, by
          --> r : ℝ;  hr : r ≥ ?m.225
          --> ⊢ 4 * π * (r ^ 2 * rexp (-(thin_tube * r))) ≤ -((4 * π * (↑2 * (r + 2 / thin_tube) ^ (2 - 1) * 1) * rexp (-(thin_tube * r)) + 4 * π * (r + 2 / thin_tube) ^ 2 * (rexp (-(thin_tube * r)) * -thin_tube)) / thin_tube)
          have := hR.trans hr
          --> hr : r ≥ R;  this : 0 ≤ r
          norm_num; field_simp; nlinarith⟩).const_mul pos
  --> b : Space → ℝ;  hb : Integrable b volume
  --> above : ∀ (t : Space), (fun x => kernelSize (min (move_rate 0 / 2) thin_rate) (4 * π / thin_tube ^ 2 * M) * (Set.Ici R).indicator (fun r => rexp (-(thin_tube * r))) ‖x‖) t ≤ b t
  --> total : ∫ (t : Space), b t ≤ kernelSize (min (move_rate 0 / 2) thin_rate) (4 * π / thin_tube ^ 2 * M) * (4 * π * (R + 2 / thin_tube) ^ 2 * rexp (-(thin_tube * R)) / thin_tube)
  exact ⟨b, hb,
    fun r => (above r).trans' (mul_nonneg pos (Set.indicator_nonneg (fun _ _ => exp_nonneg _) _)),
    fun x r hr => (le x r).trans (by simpa [hr] using above r), total⟩

theorem integrable_soft (x : Space) : Integrable fun q => G q * σ x q :=
  ((integrable_gaussian H.envelope_rate).const_mul _).mono'
    (h.tube x).measurable.aestronglyMeasurable (.of_forall (h.tube x).norm_le)

omit H in
theorem measurable_energyAt : Measurable fun p : Space × Space => energyAt σ G p.1 p.2 := by
  obtain ⟨_, _⟩ := And.intro h.charge.continuous.measurable h.continuous.measurable
  --> left✝ : Measurable fun p => σ p.1 p.2;  right✝ : Measurable G
  unfold energyAt kernelOf; /-> ⊢ Measurable fun p => ↑((2 * π) ^ 3)⁻¹ * hat (fun q => G q * σ p.1 q) (-p.2) -/ fun_prop

/-- The integrals of a soft energy over the position, alone and with the density matrix, in terms of
its transform. -/
theorem integral_energyAt (x : Space) (A B : Dipole) :
    Integrable (energyAt σ G x) ∧ ∫ r, energyAt σ G x r = G 0 * σ x 0 ∧
    ∫ r, energyAt σ G x r * joint (ofDipole A) (ofDipole ((r, r) + B)) =
      (∫ q, G q * σ x q * correlationWave A B q) + G 0 * σ x 0 * distant A B :=
  have ⟨_, hb, _, le, _⟩ := H.exists_energyAt_le h le_rfl
  have hi := hb.mono' (Measurable.of_uncurry_left (measurable_energyAt h)).aestronglyMeasurable
    (.of_forall fun r => le x r (norm_nonneg r))
  ⟨hi, integral_kernelOf_mul_joint A B (h.continuous.fun_mul (h.charge.continuous.uncurry_left x))
    (H.integrable_soft h x) hi⟩

/-- The integral `sensed` converges, and is entire in its second length. -/
theorem integrable_sensed (B : Dipole) (S : Set Space) (d : ℝ) (z : ℂ) :
    Integrable (fun p => energyAt σ G (d • p.1) p.2 * seen B z p.1 p.2)
      ((𝕊).prod (volume.restrict S)) ∧
    DifferentiableAt ℂ (sensed B σ G S d) z := by
  obtain ⟨⟨b, hb, -, le, -⟩, C, hC, sup⟩ :=
    And.intro (H.exists_energyAt_le h le_rfl) exists_norm_joint_le
  --> b : Space → ℝ;  hb : Integrable b volume;  le : ∀ (x r : Space), 0 ≤ ‖r‖ → ‖energyAt σ G x r‖ ≤ b r
  --> C : ComplexEnds → ℝ;  hC : Continuous C
  --> sup : ∀ (A : ComplexEnds) (B : Space × Space), ‖joint A (ofDipole B)‖ ≤ C A
  obtain ⟨_, _⟩ := And.intro (measurable_energyAt h) differentiable_joint
  --> left✝ : Measurable fun p => energyAt σ G p.1 p.2;  right✝ : Differentiable ℂ fun p => joint p.1 p.2
  have hm (z) : Measurable fun p : Dir × Space => energyAt σ G (d • p.1) p.2 * seen B z p.1 p.2 :=
    .mul (by fun_prop)
      (Continuous.measurable (by unfold seen evenEnds sharedEnds ofDipole; /-> ⊢ Continuous fun p => joint (↑2⁻¹ • z • ofSpace ↑p.1, (↑2⁻¹ - 1) • z • ofSpace ↑p.1) (ofSpace ((p.2, p.2) + B).1, ofSpace ((p.2, p.2) + B).2) -/ fun_prop))
  have hc : Continuous fun p : ℂ × Dir => C (evenEnds (p.1 • ofSpace p.2)) := by
    unfold evenEnds sharedEnds; /-> ⊢ Continuous fun p => C (↑2⁻¹ • p.1 • ofSpace ↑p.2, (↑2⁻¹ - 1) • p.1 • ofSpace ↑p.2) -/ fun_prop
  have hi (z) := (hasMean (μ := 𝕊) (hc.comp' (.prodMk_right z))).mul_prod (hb.restrict (s := S))
  -- It is dominated by a continuous function of our ends, times an integrable one of the position.
  --> hi : ∀ (z : ℂ), Integrable (fun z_1 => C (evenEnds ((z, z_1.1).1 • ofSpace ↑(z, z_1.1).2)) * b z_1.2) (𝕊.prod (volume.restrict S))
  have bound (z) (p : Dir × Space) : ‖energyAt σ G (d • p.1) p.2 * seen B z p.1 p.2‖ ≤ _ :=
    (norm_mul_le_of_le (le _ _ (norm_nonneg _)) (sup ..)).trans_eq (mul_comm ..)
  --> bound : ∀ (z : ℂ) (p : Dir × Space), ‖energyAt σ G (d • ↑p.1) p.2 * seen B z p.1 p.2‖ ≤ C (evenEnds (z • ofSpace ↑p.1)) * b p.2
  have total := continuous_mean (μ := 𝕊) (f := fun (z : ℂ) n => C (evenEnds (z • ofSpace n))) hc
  --> total : Continuous fun z => ∫ (x : Dir), C (evenEnds (z • ofSpace ↑x)) ∂𝕊
  exact ⟨(hi z).mono' (hm z).aestronglyMeasurable (.of_forall (bound z)),
    (differentiableAt_integral_of_strip (fun _ _ _ => by fun_prop) (hm ·)
      (total.mul_const (∫ r in S, b r))
      (fun z _ => ⟨_, hi z, .of_forall (bound z),
        (integral_prod_mul (fun n : Dir => C (evenEnds (z • ofSpace n))) b).le⟩) z
      (lt_add_one _)).1⟩

theorem sensed_eq (d : ℝ) (z : ℂ) :
    sensed B σ G S d z = ∫ n, (∫ r in S, energyAt σ G (d • n) r * seen B z n r) ∂𝕊 :=
  integral_prod _ (H.integrable_sensed h B S d z).1

/-- In space, `energyDifference` is the difference of the rules for `sensed` at equal lengths. -/
theorem energyDifference_eq_sensed :
    energyDifference B σ G = difference fun d => sensed B σ G .univ d d := by
  simp only [H.sensed_eq h, setIntegral_univ, seen, ← ofSpace_smul, evenEnds_ofSpace]
  --> ⊢ energyDifference B σ G = difference fun d => ∫ (n : Dir), ∫ (r : Space), energyAt σ G (d • ↑n) r * joint (ofDipole (centred (d • ↑n))) (ofDipole ((r, r) + B)) ∂𝕊
  exact energyDifference_eq B h.charge.bdd h.continuous.measurable
    ((integrable_gaussian H.envelope_rate).const_mul _) (h.tube · |>.norm_le)
    fun x => (H.integral_energyAt h x _ B).2.2

/-! ### What the shells miss -/

/-- At each point of the route and for each axis, the comb of the energy has a norm `a` over the
positions. The norm of `a` is at most `E`. -/
theorem exists_comb_norms :
    ∃ a, NormLe (route.prod 𝕊) a E ∧
      ∀ᵐ p ∂route.prod 𝕊,
        NormLe volume (fun r => comb (fun m => energyAt σ G (pole m • p.2) r) p.1) ‖a p‖ := by
  obtain ⟨_, _⟩ := And.intro h.charge.continuous.measurable h.continuous.measurable
  -- Exchange the norm over the wave vector with that over the route and the axis.
  --> left✝ : Measurable fun p => σ p.1 p.2;  right✝ : Measurable G
  have all := normLe_of_slices (F := fun p : Space × ℂ × Dir => G p.1 * combed σ p.1 p.2) h.norm
    (fun q => ((normLe_of_eq (H.integral_sq_combed h.charge (abs_norm q).symm)
      (by unfold combed; fun_prop)).const_mul (le_refl ‖G q‖)).mono (by simp [abs_of_nonneg]))
    (Measurable.aestronglyMeasurable (by unfold combed; /-> ⊢ Measurable fun p => G p.1 * comb (fun m => σ (pole m • ↑p.2.2) p.1) p.2.1 -/ fun_prop))
  --> all : NormLe (volume.prod (route.prod 𝕊)) (fun p => G p.1 * combed σ p.1 p.2) (√((2 * π) ^ 3) * E)
  obtain ⟨a, ha, slice⟩ := exists_slices (all.comp Measure.measurePreserving_swap)
  --> a : ℂ × Dir → ℂ;  ha : NormLe (route.prod 𝕊) a (√((2 * π) ^ 3) * E)
  --> slice : ∀ᵐ (x : ℂ × Dir) ∂route.prod 𝕊, NormLe volume (fun z => G (x, z).swap.1 * combed σ (x, z).swap.1 (x, z).swap.2) ‖a x‖
  have factor := Complex.norm_of_nonneg (inv_nonneg.2 (sqrt_nonneg ((2 * π) ^ 3)))
  --> factor : ‖↑(√((2 * π) ^ 3))⁻¹‖ = (√((2 * π) ^ 3))⁻¹
  refine ⟨_, (ha.const_mul factor.le).mono (inv_mul_cancel_left₀ (by positivity) _).le,
    slice.mono fun p norm => ?_⟩
  --> p : ℂ × Dir
  --> norm : NormLe volume (fun z => G (p, z).swap.1 * combed σ (p, z).swap.1 (p, z).swap.2) ‖a p‖
  --> ⊢ NormLe volume (fun r => comb (fun m => energyAt σ G (pole m • ↑p.2) r) p.1) ‖↑(√((2 * π) ^ 3))⁻¹ * a p‖
  have each (m) := H.integrable_soft h (pole m • p.2)
  --> each : ∀ (m : ℕ × ℕ), Integrable (fun q => G q * σ (pole m • ↑p.2) q) volume
  simp only [Prod.swap, combed, mul_comb] at norm
  -- Then Plancherel's theorem takes each slice to space.
  --> norm : NormLe volume (fun z => comb (fun x => G z * σ (pole x • ↑p.2) z) p.1) ‖a p‖
  refine ((((norm.hat (integral_comb each _).1).comp (Measure.measurePreserving_neg _)).const_mul
    norm_fourierFactor).mono ?_).congr fun r => ?_
  --> ⊢ ((2 * π) ^ 3)⁻¹ * (√((2 * π) ^ 3) * ‖a p‖) ≤ ‖↑(√((2 * π) ^ 3))⁻¹ * a p‖
  · rw [norm_mul, factor, ← mul_assoc, inv_mul_eq_div, sqrt_div_self]
  --> r : Space  ⊢ ↑((2 * π) ^ 3)⁻¹ * hat (fun z => comb (fun x => G z * σ (pole x • ↑p.2) z) p.1) (-r) = …
  · simp only [energyAt, kernelOf, hat, mul_comb,
      (integral_comb
        (fun m => integrable_fourierWave_mul (k := fun _ => -r) (x := (·)) (each m)) _).2]

/-- **Cauchy's estimate for a soft energy**, if the density matrix has the squared norm `N k` on leg
`k`, in the sense of `Yields`. -/
theorem norm_difference_sensed_le {neutral : Prop} {N : ℕ → ℝ} (zero : neutral → ∀ x, σ x 0 = 0)
    (yields : ∀ k z, InBox 0 k z → Yields S neutral (seen B z) (N k)) :
    ‖difference fun d => sensed B σ G S d d‖ ≤ √(∑ k ∈ range thin_legs, thin_load k * N k) * E := by
  obtain ⟨a, ha, inner⟩ := H.exists_comb_norms h
  --> a : ℂ × Dir → ℂ;  ha : NormLe (route.prod 𝕊) a E
  --> inner : ∀ᵐ (p : ℂ × Dir) ∂route.prod 𝕊, NormLe volume (fun r => comb (fun m => energyAt σ G (pole m • ↑p.2) r) p.1) ‖a p‖
  obtain ⟨g, hg, outer⟩ := exists_slices ha
  --> g : ℂ → ℂ;  hg : NormLe route g E;  outer : ∀ᵐ (x : ℂ) ∂route, NormLe 𝕊 (fun z => a (x, z)) ‖g x‖
  refine H.norm_difference_le_route (H.integrable_sensed h B S · · |>.2) (fun d z => ?_) hg ?_
  -- Changing the signs of both lengths only reverses the axis.
  --> d : ℝ;  z : ℂ  ⊢ sensed B σ G S d (-z) = sensed B σ G S (-d) z
  · rw [H.sensed_eq h, H.sensed_eq h, ← Grid.mean_dir_neg]
    --> ⊢ ∫ (n : Dir), ∫ (r : Space) in S, energyAt σ G (d • ↑(-n)) r * seen B (-z) (-n) r ∂𝕊 = ∫ (n : Dir), ∫ (r : Space) in S, energyAt σ G (-d • ↑n) r * seen B z n r ∂𝕊
    simp [seen,
      show ∀ x, ofSpace (-x) = -ofSpace x from fun x => by simpa using ofSpace_smul (-1) x]
  -- At each point of the route, use Cauchy and Schwarz over the axis, and then over the position.
  --> ⊢ ∀ᵐ (z : ℂ) ∂route, ∀ (k : ℕ), InBox 0 k z → 0 ≤ N k ∧ ‖comb (fun n => sensed B σ G S (pole n) z) z‖ ≤ ‖g z‖ * √(N k)
  filter_upwards [outer, Measure.ae_ae_of_ae_prod inner] with z outer inner k box
  --> z : ℂ;  outer : NormLe 𝕊 (fun z_1 => a (z, z_1)) ‖g z‖
  --> inner : ∀ᵐ (y : Dir) ∂𝕊, NormLe volume (fun r => comb (fun m => energyAt σ G (pole m • ↑y) r) z) ‖a (z, y)‖
  --> k : ℕ;  box : InBox 0 k z
  obtain ⟨v, mean, le⟩ := yields k z box
  --> v : Dir → ℝ;  mean : AxisMeanLe v (N k)
  --> le : ∀ (n : Dir), 0 ≤ v n ∧ ∀ (K : Space → ℂ) (a : ℝ), Integrable K volume → NormLe volume K a → (neutral → ∫ (r : Space), K r = 0) → ‖∫ (r : Space) in S, K r * seen B z n r‖ ≤ a * √(v n)
  have root := normLe_sqrt mean.1 (le · |>.1) mean.2
  --> root : NormLe 𝕊 (fun x => ↑√(v x)) √(N k)
  obtain ⟨hi, e⟩ := integral_comb (fun m => (H.integrable_sensed h B S (pole m) z).1) z
  --> hi : Integrable (fun x => comb (fun x_1 => energyAt σ G (pole x_1 • ↑x.1) x.2 * seen B z x.1 x.2) z) (𝕊.prod (volume.restrict S))
  --> e : ∫ (x : Dir × Space), comb (fun x_1 => energyAt σ G (pole x_1 • ↑x.1) x.2 * seen B z x.1 x.2) z ∂𝕊.prod (volume.restrict S) = comb (fun x => ∫ (x_1 : Dir × Space), energyAt σ G (pole x • ↑x_1.1) x_1.2 * seen B z x_1.1 x_1.2 ∂𝕊.prod (volume.restrict S)) z
  refine ⟨(integral_nonneg (le · |>.1)).trans mean.2, ?_⟩
  --> ⊢ ‖comb (fun n => sensed B σ G S (pole n) z) z‖ ≤ ‖g z‖ * √(N k)
  unfold sensed
  --> ⊢ ‖comb (fun n => ∫ (p : Dir × Space), energyAt σ G (pole n • ↑p.1) p.2 * seen B z p.1 p.2 ∂𝕊.prod (volume.restrict S)) z‖ ≤ ‖g z‖ * √(N k)
  grw [← e, integral_prod _ hi, ← outer.integral_norm_mul_le root]
  --> ⊢ ‖∫ (x : Dir), ∫ (y : Space) in S, comb (fun x_1 => energyAt σ G (pole x_1 • ↑(x, y).1) (x, y).2 * seen B z (x, y).1 (x, y).2) z ∂𝕊‖ ≤ ∫ (x : Dir), ‖a (z, x) * ↑√(v x)‖ ∂𝕊
  refine norm_integral_le_of_norm_le (outer.integrable_mul root).norm (inner.mono fun n norm => ?_)
  --> n : Dir;  norm : NormLe volume (fun r => comb (fun m => energyAt σ G (pole m • ↑n) r) z) ‖a (z, n)‖
  --> ⊢ ‖∫ (y : Space) in S, comb (fun x => energyAt σ G (pole x • ↑(n, y).1) (n, y).2 * seen B z (n, y).1 (n, y).2) z‖ ≤ ‖a (z, n) * ↑√(v n)‖
  have each (m) := H.integral_energyAt h (pole m • n) 0 0
  --> each : ∀ (m : ℕ × ℕ), Integrable (energyAt σ G (pole m • ↑n)) volume ∧ ∫ (r : Space), energyAt σ G (pole m • ↑n) r = G 0 * σ (pole m • ↑n) 0 ∧ ∫ (r : Space), energyAt σ G (pole m • ↑n) r * joint (ofDipole 0) (ofDipole ((r, r) + 0)) = (∫ (q : Space), G q * σ (pole m • ↑n) q * correlationWave 0 0 q) + G 0 * σ (pole m • ↑n) 0 * distant 0 0
  obtain ⟨hi, total⟩ := integral_comb (each · |>.1) z
  --> hi : Integrable (fun x => comb (fun x_1 => energyAt σ G (pole x_1 • ↑n) x) z) volume
  --> total : ∫ (x : Space), comb (fun x_1 => energyAt σ G (pole x_1 • ↑n) x) z = comb (fun x => ∫ (x_1 : Space), energyAt σ G (pole x • ↑n) x_1) z
  simpa [comb_mul, abs_of_nonneg] using
    (le n).2 _ _ hi norm fun neutral => total.trans (by simp [comb, (each _).2.1, zero neutral])

/-- **What the shells miss for a potential of finite range.** We use the comb for the positions
within any radius `R`. Outside that ball, we bound each length by itself. -/
theorem norm_energyDifference_le (hB : OfClass j B) (hR : 0 ≤ R) :
    ‖energyDifference B σ G‖ ≤ thin_inside j R * E + thin_outside M R := by
  have split (d z) : sensed B σ G .univ d z =
      sensed B σ G (ball 0 R) d z + sensed B σ G (ball 0 R)ᶜ d z := by
    have hi (S) := (H.integrable_sensed h B S d z).1
    --> hi : ∀ (S : Set Space), Integrable (fun p => energyAt σ G (d • ↑p.1) p.2 * seen B z p.1 p.2) (𝕊.prod (volume.restrict S))
    simp only [sensed, ← integral_add_measure (hi _) (hi _), ← Measure.prod_add,
      Measure.restrict_add_restrict_compl measurableSet_ball, Measure.restrict_univ]
  simp only [H.energyDifference_eq_sensed h, split, difference_add]
  --> ⊢ ‖(difference fun d => sensed B σ G (ball 0 R) d ↑d) + difference fun d => sensed B σ G (ball 0 R)ᶜ d ↑d‖ ≤ …
  refine norm_add_le_of_le (H.norm_difference_sensed_le h False.elim fun k z box =>
    (H.meanIntegralLe_ball box hB hR).yields measurableSet_ball (by unfold ofDipole; fun_prop)) ?_
  -- Outside the ball the energy is exponentially small, and the density matrix is bounded.
  --> ⊢ ‖difference fun d => sensed B σ G (ball 0 R)ᶜ d ↑d‖ ≤ thin_outside M R
  obtain ⟨b, hb, pos, le, total⟩ := H.exists_energyAt_le h hR
  --> b : Space → ℝ;  hb : Integrable b volume;  pos : ∀ (r : Space), 0 ≤ b r
  --> le : ∀ (x r : Space), R ≤ ‖r‖ → ‖energyAt σ G x r‖ ≤ b r
  --> total : ∫ (r : Space), b r ≤ kernelSize (min (move_rate 0 / 2) thin_rate) (4 * π / thin_tube ^ 2 * M) * (4 * π * (R + 2 / thin_tube) ^ 2 * rexp (-(thin_tube * R)) / thin_tube)
  obtain ⟨S, near⟩ := And.intro H.fine.strips fun p => show Reaches p 0 by simp [Reaches]
  --> S : StripChecks;  near : ∀ (p : ComplexPoint), Reaches p 0
  have sup (A B) := S.norm_joint_le (A := ofDipole A) (B := B) (S.atHeight_ofSpace _)
    (S.atHeight_ofSpace _) (near _) (near _) (near _) (near _) (near _) (near _)
    (S.hasLine ((S.atHeight_ofSpace _).sub_ofSpace _) (near _))
  --> sup : ∀ (A : Space × Space) (B : Dipole), ‖joint (ofDipole A) (ofDipole B)‖ ≤ strip_size 0 0 (strip_line 0 0) 0 0 0 0 0 0
  rw [thin_outside, thin_crude, mul_assoc, sum_mul]
  --> ⊢ … ≤ ∑ i ∈ range thin_count, |thin_volume i| * (strip_size 0 0 (strip_line 0 0) 0 0 0 0 0 0 * (4 * π / thin_tube ^ 2 * M * sharp_bell_mass (min (move_rate 0 / 2) thin_rate) / (2 * π) ^ 3 * (4 * π * (R + 2 / thin_tube) ^ 2 * rexp (-(thin_tube * R)) / thin_tube)))
  refine norm_sum_le_of_le _ fun i _ => norm_mul_le_of_le (Complex.norm_real _).le ?_
  --> i : ℕ;  x✝ : i ∈ range thin_count
  --> ⊢ ‖(fun d => sensed B σ G (ball 0 R)ᶜ d ↑d) (thin_length i)‖ ≤ … * …
  simp only [H.sensed_eq h, seen, ← ofSpace_smul, evenEnds_ofSpace, mul_comm (energyAt ..)]
  --> ⊢ ‖∫ (n : Dir), ∫ (r : Space) in (ball 0 R)ᶜ, joint (ofDipole (centred (thin_length i • ↑n))) (ofDipole ((r, r) + B)) * energyAt σ G (thin_length i • ↑n) r ∂𝕊‖ ≤ …
  refine norm_mean_le fun n => (norm_integral_le_of_norm_le (hb.const_mul _).restrict
    (ae_restrict_of_forall_mem measurableSet_ball.compl fun r hr =>
      norm_mul_le_of_le (sup ..) (le _ r (by simpa using hr)))).trans ?_
  --> n : Dir
  --> ⊢ ∫ (x : Space) in (ball 0 R)ᶜ, … * b x ∂volume ≤ strip_size 0 0 (strip_line 0 0) 0 0 0 0 0 0 * …
  rw [integral_const_mul]
  --> ⊢ … * ∫ (a : Space) in (ball 0 R)ᶜ, b a ∂volume ≤ …
  exact mul_le_mul_of_nonneg_left ((setIntegral_le_integral hb (.of_forall pos)).trans total)
    ((norm_nonneg _).trans (sup 0 0))

/-- **What the shells miss for a potential of any range**, if our charge is neutral. It then sees
only the correlation, which is square integrable. If the other dipole is a point, we have a better
norm. -/
theorem norm_energyDifference_le_wide (zero : ∀ x, σ x 0 = 0) (B : Dipole) :
    ‖energyDifference B σ G‖ ≤ thin_wide * E ∧ ‖energyDifference 0 σ G‖ ≤ thin_point * E := by
  have low {k z} (box : InBox 0 k z) (n : Dir) : thin_lift 0 k 0 < strip_heights ∧
      EndsInStrip (thin_height 0 k 0) (evenEnds (z • ofSpace n)) := by
    obtain ⟨lt, top, -⟩ := H.sites 0 box.route k box.leg
    --> lt : ∀ which < 5, thin_lift 0 k which < strip_heights
    --> top : thin_top 0 k ≤ thin_height 0 k 0 + thin_height 0 k 1
    simp only [EndsInStrip, norm_im_evenEnds, and_self, thin_height, H.even k box.leg] at top ⊢
    --> top : thin_top 0 k ≤ strip_height (thin_lift 0 k 0) + strip_height (thin_lift 0 k 0)
    --> ⊢ thin_lift 0 k 0 < strip_heights ∧ 2⁻¹ * |z.im| ≤ strip_height (thin_lift 0 k 0)
    exact ⟨lt 0 (by simp), by linarith [box.im]⟩
  simp only [H.energyDifference_eq_sensed h]
  --> ⊢ ‖difference fun d => sensed B σ G Set.univ d ↑d‖ ≤ thin_wide * E ∧ ‖difference fun d => sensed 0 σ G Set.univ d ↑d‖ ≤ thin_point * E
  constructor <;> refine H.norm_difference_sensed_le h (fun _ => zero) fun k z box =>
      yields_univ fun n K a ha hi hK total => ?_ <;>
    obtain ⟨lt, low⟩ := low box n
  --> k : ℕ;  z : ℂ;  box : InBox 0 k z;  n : Dir;  K : Space → ℂ;  a : ℝ;  ha : a > 0
  --> hi : Integrable K volume;  hK : NormLe volume K a;  total : ∫ (r : Space), K r = 0
  --> lt : thin_lift 0 k 0 < strip_heights
  --> low : EndsInStrip (thin_height 0 k 0) (evenEnds (z • ofSpace ↑n))
  --> ⊢ ‖∫ (r : Space), K r * seen B z n r‖ ≤ a * length_norm (thin_lift 0 k 0)
  · exact (H.fine.strips.outerNormLe_joint lt low B).elim
      fun _ h => norm_integral_neutral_le h hi hK total
  --> k : ℕ;  z : ℂ;  box : InBox 0 k z;  n : Dir;  K : Space → ℂ;  a : ℝ;  ha : a > 0
  --> hi : Integrable K volume;  hK : NormLe volume K a;  total : ∫ (r : Space), K r = 0
  --> lt : thin_lift 0 k 0 < strip_heights
  --> low : EndsInStrip (thin_height 0 k 0) (evenEnds (z • ofSpace ↑n))
  --> ⊢ ‖∫ (r : Space), K r * seen 0 z n r‖ ≤ a * length_point_norm (thin_lift 0 k 0) (thin_run k)
  · simp only [seen, add_zero]
    --> ⊢ ‖∫ (r : Space), K r * joint (evenEnds (z • ofSpace ↑n)) (ofDipole (r, r))‖ ≤ …
    exact H.fine.strips.norm_integral_point_le ⟨lt, low.1⟩ ⟨lt, low.2⟩
      (by simpa [Reaches, re_sharedEnds, Dir.norm_smul] using box.re.1) hi hK ha total

end ThinChecks

end Jellium.Sharp.Thin

end

end Jellium.Upper.Sharp.Thinning.Soft

section Jellium.Upper.Sharp.ShellSum

/-!
# Finitely many lengths

The energy is an integral over the lengths of two dipoles. Here we replace each by the quadrature
rule of `Shells.py`, whose nodes are the shells. The folders `Lengths` and `Thinning` bound the
error.
-/

open Finset Numerics Jellium.Kick

noncomputable section

namespace Jellium.Sharp

/-- The rule that replaces `overLengths`. -/
def overShells (f : ℝ → ℝ) : ℝ := ∑ a ∈ range shell_count, shell_volume a * f (shell_length a)

/-- The energy of the correlation `Γ`, summed over all pairs of shells. -/
def Move.shellEnergy (W : Move) (Γ : Dipole → Dipole → ℂ) : ℝ :=
  overShells fun d => overShells (W.pairEnergy Γ d)

end Jellium.Sharp

end

end Jellium.Upper.Sharp.ShellSum

section Jellium.Upper.Sharp.Thinning.Main

/-!
# From the fine rule to the shells

We change the rule for one length at a time. The other charge is a blurred one, plus a core of short
range about each of its tips. We cut the potential of the blurred charge into bands, whose ranges
grow while their norms fall.

So there are three kinds of terms.

* Our tips and a core: the hard part, which takes its own routes.
* Our cloud and a core, or our whole charge and a band: soft parts of finite range.
* Our whole charge and what the last filter leaves: a soft part of infinite range.

## Main statement

* `ThinChecks.movedEnergy_le`: the shells bound the energy of the move, up to `length_error` and
  `coulombError`. The latter is `thin_error` without the part for the brake.
-/

open MeasureTheory Real Finset Filter Numerics
open Jellium.Math Jellium.Kick Jellium.Growth Jellium.Dipoles
open scoped Shortcuts Topology ComplexConjugate

noncomputable section

namespace Jellium.Sharp.Thin

/-- The shells miss at most `ε` of the Coulomb energy between our whole charge and a part of the
charge of the dipole `B`. The function `g` is the transform of that part, at the opposite wave
vector. -/
structure Tame (B : Dipole) (g : Space → ℂ) (ε : ℝ) : Prop where
  integrable : Integrable
    (fun x => coulombHat x.2 * waveDifference B dataMove.charge x * g x.2) ((𝕊).prod volume)
  le : ‖∫ x, coulombHat x.2 * waveDifference B dataMove.charge x * g x.2 ∂(𝕊).prod volume‖ ≤ ε

/-- The error for the core about a unit charge, at one end of a dipole in class `j`. This and the
next two repeat parts of `thin_total`. -/
def shortError (j : ℕ) : ℝ :=
  thin_hard j + (thin_inside j thin_core_radius *
      √(8 * spectralSum ((thin_own_size * (1 + thin_swell)) ^ 2) fun j =>
        own 0 j * if j < move_count then 1 - thin_bell j else 1) +
    thin_outside ((1 + thin_swell) * move_charge_size 0) thin_core_radius)

/-- The error for the blurred charge of length `i`. -/
def softError (i : ℕ) : ℝ :=
  thin_wide * filtered i thin_filters + ∑ m ∈ range thin_filters,
    (thin_inside (thin_class i) (thin_radius m) * (filtered i m + filtered i (m + 1)) +
      thin_outside
        ((thin_filter_size m + thin_filter_size (m + 1)) * (thin_other_size * move_charge_size 0))
        (thin_radius m))

/-- The error if the other electron hasn't moved, so that it is a unit point charge. -/
def pointError : ℝ :=
  thin_point *
      √(8 * spectralSum ((thin_own_size * thin_swell) ^ 2) fun j => own 1 j * thin_bell j) +
    shortError 0

/-- The error for the whole Coulomb energy. -/
def coulombError : ℝ :=
  2 * pointError + ∑ i ∈ range thin_count,
    |thin_volume i| * (softError i + thin_tips i * shortError (thin_class i))

variable {B : Dipole} {f g G : Space → ℂ} {σ : Charge} {ε δ M E : ℝ} {i j : ℕ}

namespace Tame

variable (h : Tame B g ε)
include h

theorem congr (e : ∀ q, g q = f q) : Tame B f ε := funext e ▸ h

theorem add (h' : Tame B f δ) : Tame B (fun q => g q + f q) (ε + δ) := by
  constructor <;> simp only [mul_add, integral_add h.integrable h'.integrable]
  --> ⊢ Integrable (fun x => ↑(coulombHat x.2) * waveDifference B dataMove.charge x * g x.2 + ↑(coulombHat x.2) * waveDifference B dataMove.charge x * f x.2) (𝕊.prod volume)
  exacts [h.integrable.add h'.integrable, norm_add_le_of_le h.le h'.le]

omit h

theorem sum {g : ℕ → Space → ℂ} {ε : ℕ → ℝ} {s : Finset ℕ} (h : ∀ m ∈ s, Tame B (g m) (ε m)) :
    Tame B (∑ m ∈ s, g m ·) (∑ m ∈ s, ε m) := by
  constructor <;> simp only [mul_sum, integral_finsetSum _ (h · · |>.1)]
  --> ⊢ Integrable (fun x => ∑ i ∈ s, ↑(coulombHat x.2) * waveDifference B dataMove.charge x * g i x.2) (𝕊.prod volume)
  exacts [integrable_finsetSum _ (h · · |>.1), norm_sum_le_of_le _ (h · · |>.2)]

/-- We may move the charge within its dipole, and multiply it by a constant. -/
theorem shift {p : Space} {c : ℂ} (h : Tame ((p, p) + B) g ε) (hc : ‖c‖ ≤ δ) :
    Tame B (fun q => c * (fourierWave q p * g q)) (δ * ε) := by
  have wave (A q) : correlationWave A ((p, p) + B) q = fourierWave q p * correlationWave A B q := by
    simp only [correlationWave, kernelOf, ← isCorrelation_data.shift, ← add_assoc, Prod.mk_add_mk,
      add_comm (-p), hat_comp_add fun r => correlation dataPhase ((r, r) + A) B, neg_neg,
      mul_left_comm]
  have e (x) :
      coulombHat x.2 * waveDifference B dataMove.charge x * (c * (fourierWave x.2 p * g x.2)) =
        c * (coulombHat x.2 * waveDifference ((p, p) + B) dataMove.charge x * g x.2) := by
    simp only [waveDifference, wave, mul_assoc (fourierWave ..), difference_const_mul]; /-> ⊢ (↑(coulombHat x.2) * difference fun d => correlationWave (centred (d • ↑x.1)) B x.2 * dataMove.charge (d • ↑x.1) x.2) * (c * (fourierWave x.2 p * g x.2)) = c * (↑(coulombHat x.2) * (fourierWave x.2 p * difference fun x_1 => correlationWave (centred (x_1 • ↑x.1)) B x.2 * dataMove.charge (x_1 • ↑x.1) x.2) * g x.2) -/ ring
  constructor <;> simp only [e, integral_const_mul]
  --> ⊢ Integrable (fun x => c * (↑(coulombHat x.2) * waveDifference ((p, p) + B) dataMove.charge x * g x.2)) (𝕊.prod volume)
  exacts [h.integrable.const_mul c, norm_mul_le_of_le hc h.le]

end Tame

/-- If `G` is the Coulomb potential of a bounded charge `g`, then `energyDifference` is the integral
in `Tame`, plus the term from the constant. -/
theorem energyDifference_coulomb (hσ : σ.Bdd) (hg : Tube thin_tube (fun _ => M) g)
    (e : ∀ᵐ q, G q = coulombHat q * g q) (B : Dipole) :
    letI F (x : Dir × Space) := coulombHat x.2 * waveDifference B σ x * g x.2
    Integrable F ((𝕊).prod volume) ∧
    energyDifference B σ G = ∫ x, F x ∂(𝕊).prod volume + G 0 * distantDifference B σ :=
  ⟨(integrable_waveDifference B hσ).mul_bdd hg.measurable.aestronglyMeasurable.comp_snd
      (.of_forall fun _ => hg.norm_le _),
    congrArg (· + _) (integral_congr_ae
      ((Measure.quasiMeasurePreserving_snd.ae e).mono fun _ e => by simp only [e, mul_right_comm]))⟩

theorem re_difference (f : ℝ → ℂ) :
    (difference f).re = overFine (f · |>.re) - overShells (f · |>.re) := by
  simp only [difference, thin_count, sum_range_add, overFine, overShells]
  --> ⊢ (∑ i ∈ range shell_count, ↑(thin_volume i) * f (thin_length i) + ∑ x ∈ range fine_count, ↑(thin_volume (shell_count + x)) * f (thin_length (shell_count + x))).re = ∑ x ∈ range fine_count, fine_volume x * (f (fine_length x)).re - ∑ x ∈ range shell_count, shell_volume x * (f (shell_length x)).re
  simp [sum_range, thin_volume, thin_length, neg_add_eq_sub]

namespace ThinChecks

variable (H : ThinChecks)
include H

/-! ### The parts of the other charge -/

theorem isCharge : IsCharge thin_tube (move_charge_size 0) dataMove.charge := H.charges.low.isCharge

/-- A filtered charge has a soft energy with our whole charge. That is neutral, and so doesn't feel
the constant. Hence any bound on `energyDifference` makes the filtered charge tame. -/
theorem exists_tame (hf : IsFilter thin_tube δ f) (zero : f 0 = 0) (hg : Continuous g)
    (tube : Tube thin_tube (M * envelope ·) g)
    (norm : HasNorm dataMove.charge (fun q => f q * g q) E) :
    ∃ G, IsSoft dataMove.charge (move_charge_size 0) G (δ * (M * move_charge_size 0)) E ∧
      ∀ {B ε}, ‖energyDifference B dataMove.charge G‖ ≤ ε → Tame B (fun q => f q * g q) ε := by
  refine (H.exists_soft H.isCharge hf zero hg
    (fun x => (tube.mul (H.isCharge.tube x)).mono fun _ => (mul_right_comm ..).le) norm).imp
    fun G => .imp_right fun e B ε le => ?_
  --> G : Space → ℂ;  e : ∀ᵐ (q : Space), G q = ↑(coulombHat q) * (f q * g q);  B : Dipole;  ε : ℝ
  --> le : ‖energyDifference B dataMove.charge G‖ ≤ ε
  obtain ⟨hi, e⟩ :=
    energyDifference_coulomb H.isCharge.bdd ((hf.tube H.tube_pos).mul (H.tube_const tube)) e B
  --> hi : Integrable (fun x => ↑(coulombHat x.2) * waveDifference B dataMove.charge x * (f x.2 * g x.2)) (𝕊.prod volume)
  --> e : energyDifference B dataMove.charge G = ∫ (x : Dir × Space), (fun x => ↑(coulombHat x.2) * waveDifference B dataMove.charge x * (f x.2 * g x.2)) x ∂𝕊.prod volume + G 0 * distantDifference B dataMove.charge
  exact ⟨hi, by simpa [e, distantDifference, difference, dataMove.charge_zero] using le⟩

/-- **A potential of infinite range** is a limit of finite ones, whose norms are no larger. -/
theorem tame_wide (hg : Continuous g) (tube : Tube thin_tube (M * envelope ·) g)
    (norm : HasNorm dataMove.charge g E) (B : Dipole) :
    Tame B g (thin_wide * E) ∧ Tame 0 g (thin_point * E) := by
  have small (t : ℕ) (q) : ‖(1 - gaussian t q : ℂ)‖ ≤ 1 := by
    norm_cast; /-> ⊢ ‖1 - gaussian (↑t) q‖ ≤ 1 -/ grind [norm_eq_abs, gaussian_pos t q, gaussian_le_one t.cast_nonneg q]
  -- The filters `1 - gaussian t` are at most 1 and tend to 1, so dominated convergence applies.
  have limit {B ε} (h : ∀ t : ℕ, Tame B (fun q => (1 - gaussian t q) * g q) ε) : Tame B g ε := by
    have hi := (energyDifference_coulomb H.isCharge.bdd (H.tube_const tube)
      (.of_forall fun _ => rfl) B).1
    --> hi : Integrable (fun x => ↑(coulombHat x.2) * waveDifference B dataMove.charge x * g x.2) (𝕊.prod volume)
    refine ⟨hi, le_of_tendsto'
      (tendsto_integral_of_dominated_convergence _ (h · |>.1.1) hi.norm
        (fun t => .of_forall fun x => by grw [mul_left_comm, norm_mul, small, one_mul]) ?_).norm
      (h · |>.2)⟩
    --> ⊢ ∀ᵐ (a : Dir × Space) ∂𝕊.prod volume, Tendsto (fun n => ↑(coulombHat a.2) * waveDifference B dataMove.charge a * ((1 - ↑(gaussian (↑n) a.2)) * g a.2)) atTop (𝓝 (↑(coulombHat a.2) * waveDifference B dataMove.charge a * g a.2))
    filter_upwards [Measure.quasiMeasurePreserving_snd.ae (volume.ae_ne (0 : Space))] with x hx
    --> x : Dir × Space;  hx : x.2 ≠ 0
    --> ⊢ Tendsto (fun n => ↑(coulombHat x.2) * waveDifference B dataMove.charge x * ((1 - ↑(gaussian (↑n) x.2)) * g x.2)) atTop (𝓝 (↑(coulombHat x.2) * waveDifference B dataMove.charge x * g x.2))
    have fall := tendsto_exp_neg_atTop_nhds_zero.comp
      (tendsto_natCast_atTop_atTop.atTop_mul_const (by positivity : 0 < ‖x.2‖ ^ 2))
    --> fall : Tendsto ((fun x => rexp (-x)) ∘ fun x_1 => ↑x_1 * ‖x.2‖ ^ 2) atTop (𝓝 0)
    exact .const_mul _ (by simpa [gaussian] using (fall.ofReal.const_sub 1).mul_const (g x.2))
  have := H.isSpectrum_charge.measurable
  -- Each of them makes the energy soft, and the bound doesn't depend on its range.
  --> this : Measurable (combSq dataMove.charge)
  choose G soft tame using fun t : ℕ =>
    H.exists_tame (E := E) (.sub .one (isFilter_gaussian t.cast_nonneg)) (by simp [gaussian]) hg
      tube ((NormLe.of_le norm (Measurable.aestronglyMeasurable (by fun_prop)) zero_le_one
        fun q => by grw [mul_left_comm, norm_mul, small]).mono (one_mul _).le)
  --> G : ℕ → Space → ℂ
  --> soft : ∀ (t : ℕ), IsSoft dataMove.charge (move_charge_size 0) (G t) ((1 + rexp (↑t * thin_tube ^ 2)) * (M * move_charge_size 0)) E
  --> tame : ∀ (t : ℕ) {B : Dipole} {ε : ℝ}, ‖energyDifference B dataMove.charge (G t)‖ ≤ ε → Tame B (fun q => (1 - ↑(gaussian (↑t) q)) * g q) ε
  have le (t) := H.norm_energyDifference_le_wide (soft t) dataMove.charge_zero B
  --> le : ∀ (t : ℕ), ‖energyDifference B dataMove.charge (G t)‖ ≤ thin_wide * E ∧ ‖energyDifference 0 dataMove.charge (G t)‖ ≤ thin_point * E
  exact ⟨limit fun t => tame t (le t).1, limit fun t => tame t (le t).2⟩

/-- **The blurred charge of a dipole** is a telescoping sum. The difference of two filters has a
finite range, and only what the last one leaves has an infinite range. -/
theorem tame_blurred (hi : i < thin_count) (hB : OfClass (thin_class i) B) (n : Dir) :
    Tame B (blurred (thin_length i • n)) (softError i) := by
  have hc : Continuous (blurred (thin_length i • n)) := by unfold blurred; fun_prop
  have tube := (H.tube_soft (thin_length i • n)).2.2
  --> tube : Tube thin_tube (fun x => thin_other_size * envelope x) (blurred (thin_length i • ↑n))
  have last := H.isFilter_smear thin_filters.lt_succ_self
  --> last : IsFilter thin_tube (thin_filter_size thin_filters) (smear thin_filters)
  have wide := H.tame_wide (last.continuous.fun_mul hc)
    (((last.tube H.tube_pos).mul tube).mono fun _ => (mul_assoc ..).ge)
    (H.hasNorm_filtered hi (by simp) n) B
  --> wide : Tame B (fun i_1 => smear thin_filters i_1 * blurred (thin_length i • ↑n) i_1) (thin_wide * filtered i thin_filters) ∧ Tame 0 (fun i_1 => smear thin_filters i_1 * blurred (thin_length i • ↑n) i_1) (thin_point * filtered i thin_filters)
  refine (wide.1.add
    (.sum (g := fun m q => (smear m q - smear (m + 1) q) * blurred (thin_length i • n) q)
      fun m hm => ?_)).congr fun q => ?_
  --> m : ℕ;  hm : m ∈ range thin_filters
  --> ⊢ Tame B (fun q => (smear m q - smear (m + 1) q) * blurred (thin_length i • ↑n) q) (thin_inside (thin_class i) (thin_radius m) * (filtered i m + filtered i (m + 1)) + thin_outside ((thin_filter_size m + thin_filter_size (m + 1)) * (thin_other_size * move_charge_size 0)) (thin_radius m))
  · obtain ⟨lt, lt'⟩ : m < thin_filters + 1 ∧ m + 1 < thin_filters + 1 := by grind
    obtain ⟨G, soft, tame⟩ :=
      H.exists_tame ((H.isFilter_smear lt).sub (H.isFilter_smear lt')) (by simp [smear]) hc tube
        (((NormLe.sub (H.hasNorm_filtered hi lt n) (H.hasNorm_filtered hi lt' n)).mono
          (mul_add ..).ge).congr fun _ => by ring)
    --> G : Space → ℂ
    --> soft : IsSoft dataMove.charge (move_charge_size 0) G ((thin_filter_size m + thin_filter_size (m + 1)) * (thin_other_size * move_charge_size 0)) (filtered i m + filtered i (m + 1))
    --> tame : ∀ {B : Dipole} {ε : ℝ}, ‖energyDifference B dataMove.charge G‖ ≤ ε → Tame B (fun q => (smear m q - smear (m + 1) q) * blurred (thin_length i • ↑n) q) ε
    exact tame (H.norm_energyDifference_le soft hB (H.radii m (mem_range.1 hm)))
  --> q : Space
  --> ⊢ smear thin_filters q * blurred (thin_length i • ↑n) q + ∑ m ∈ range thin_filters, (smear m q - smear (m + 1) q) * blurred (thin_length i • ↑n) q = blurred (thin_length i • ↑n) q
  · rw [← sum_mul, sum_range_sub' (smear · q), ← add_mul]; /-> ⊢ (smear thin_filters q + (smear 0 q - smear thin_filters q)) * blurred (thin_length i • ↑n) q = blurred (thin_length i • ↑n) q -/ simp [smear, H.sharp]

/-- **The core about a tip.** It is hard for our tips, and soft for our cloud. -/
theorem tame_short (hB : OfClass j B) (pin : B.1 = 0 ∨ B.2 = 0) :
    Tame B (1 - gaussian thin_rate ·) (shortError j) := by
  have filter : IsFilter thin_tube (1 + thin_swell) _ := .sub .one (isFilter_gaussian H.rate_pos.le)
  -- The norm for our cloud converges, because the core is the potential of a neutral charge.
  --> filter : IsFilter thin_tube (1 + thin_swell) fun q => 1 - ↑(gaussian thin_rate q)
  have norm := H.hasNorm (H.isSpectrum_own 0 H.isCharge_cloud (by simp))
    (H.sampled_filter (fun j => if j < move_count then 1 - thin_bell j else 1) filter fun j ω => by
      --> hB : OfClass j✝ B;  ω : Dir
      --> ⊢ ‖1 - ↑(gaussian thin_rate (thin_number j • ↑ω))‖ ≤ if min j move_count < move_count then 1 - thin_bell (min j move_count) else 1
      norm_cast
      --> ⊢ ‖1 - gaussian thin_rate (thin_number j • ↑ω)‖ ≤ …
      grind [norm_eq_abs, gaussian_node j ω, (H.bell_mem j).1,
        gaussian_le_one H.rate_pos.le (thin_number j • ω)]) (.inr (by simp [gaussian]))
  --> norm : HasNorm dataMove.cloud (fun q => 1 - ↑(gaussian thin_rate q)) √(8 * spectralSum ((thin_own_size * (1 + thin_swell)) ^ 2) fun j => own 0 j * if j < move_count then 1 - thin_bell j else 1)
  obtain ⟨G, soft, e⟩ :=
    H.exists_soft (g := fun _ => 1) H.isCharge_cloud filter (by simp [gaussian]) continuous_const
      (by simpa only [one_mul] using (H.tube_soft · |>.1)) (by simpa only [mul_one] using norm)
  --> G : Space → ℂ
  --> soft : IsSoft dataMove.cloud (move_charge_size 0) G ((1 + thin_swell) * move_charge_size 0) √(8 * spectralSum ((thin_own_size * (1 + thin_swell)) ^ 2) fun j => own 0 j * if j < move_count then 1 - thin_bell j else 1)
  --> e : ∀ᵐ (q : Space), G q = ↑(coulombHat q) * ((1 - ↑(gaussian thin_rate q)) * 1)
  simp only [mul_one] at e
  -- The soft and the hard bound use the same potential, even at 0, since both are continuous.
  --> e : ∀ᵐ (q : Space), G q = ↑(coulombHat q) * (1 - ↑(gaussian thin_rate q))
  obtain rfl : G = coreWave thin_blur :=
    (soft.continuous.ae_eq_iff_eq volume (by unfold coreWave; fun_prop)).1
      (by filter_upwards [e, volume.ae_ne 0] with q e hq using e.trans (coreWave_eq hq).symm)
  have part {σ} (hσ) := energyDifference_coulomb (σ := σ) hσ (filter.tube H.tube_pos) e B
  --> part : ∀ {σ : Charge}, σ.Bdd → Integrable (fun x => ↑(coulombHat x.2) * waveDifference B σ x * (1 - ↑(gaussian thin_rate x.2))) (𝕊.prod volume) ∧ energyDifference B σ (coreWave thin_blur) = ∫ (x : Dir × Space), (fun x => ↑(coulombHat x.2) * waveDifference B σ x * (1 - ↑(gaussian thin_rate x.2))) x ∂𝕊.prod volume + coreWave thin_blur 0 * distantDifference B σ
  refine ⟨(part H.isCharge.bdd).1,
    le_of_eq_of_le (congrArg _ ?_) (norm_add_le_of_le
      (H.norm_energyDifference_core_le hB pin) (H.norm_energyDifference_le soft hB H.core))⟩
  -- The total charges of our tips and our cloud cancel, and so do their terms from the constant.
  --> ⊢ ∫ (x : Dir × Space), ↑(coulombHat x.2) * waveDifference B dataMove.charge x * (1 - ↑(gaussian thin_rate x.2)) ∂𝕊.prod volume = energyDifference B dataMove.tips (coreWave thin_blur) + energyDifference B dataMove.cloud (coreWave thin_blur)
  obtain ⟨tips, cloud⟩ := And.intro (part bdd_tips) (part H.isCharge_cloud.bdd)
  --> tips : Integrable (fun x => ↑(coulombHat x.2) * waveDifference B dataMove.tips x * (1 - ↑(gaussian thin_rate x.2))) (𝕊.prod volume) ∧ energyDifference B dataMove.tips (coreWave thin_blur) = ∫ (x : Dir × Space), (fun x => ↑(coulombHat x.2) * waveDifference B dataMove.tips x * (1 - ↑(gaussian thin_rate x.2))) x ∂𝕊.prod volume + coreWave thin_blur 0 * distantDifference B dataMove.tips
  --> cloud : Integrable (fun x => ↑(coulombHat x.2) * waveDifference B dataMove.cloud x * (1 - ↑(gaussian thin_rate x.2))) (𝕊.prod volume) ∧ energyDifference B dataMove.cloud (coreWave thin_blur) = ∫ (x : Dir × Space), (fun x => ↑(coulombHat x.2) * waveDifference B dataMove.cloud x * (1 - ↑(gaussian thin_rate x.2))) x ∂𝕊.prod volume + coreWave thin_blur 0 * distantDifference B dataMove.cloud
  have neutral (x) :=
    eq_neg_of_add_eq_zero_left ((dataMove.charge_eq x 0).symm.trans (dataMove.charge_zero x))
  --> neutral : ∀ (x : Space), dataMove.tips x 0 = -dataMove.cloud x 0
  rw [tips.2, cloud.2, add_add_add_comm, ← integral_add tips.1 cloud.1]
  --> ⊢ … = ∫ (a : Dir × Space), ↑(coulombHat a.2) * waveDifference B dataMove.tips a * (1 - ↑(gaussian thin_rate a.2)) + ↑(coulombHat a.2) * waveDifference B dataMove.cloud a * (1 - ↑(gaussian thin_rate a.2)) ∂𝕊.prod volume + (coreWave thin_blur 0 * distantDifference B dataMove.tips + coreWave thin_blur 0 * distantDifference B dataMove.cloud)
  simp only [waveDifference, dataMove.charge_eq, mul_add, difference_add, add_mul]
  simp [distantDifference, difference, neutral, integral_neg]

/-! ### Both lengths -/

/-- If the other charge `ρ` is tame for each of its axes, then the two rules differ by at most as
much for the mean energy. -/
theorem abs_sub_le_of_tame {ρ : Charge} (hρ : ρ.Bdd) {d' : ℝ}
    (h : ∀ n : Dir, Tame (centred (d' • n)) (ρ n <| -·) ε) :
    letI F (d) := (coupling (dataMove.ofLength d) ρ (onShells (correlation dataPhase) d d')).re
    |overFine F - overShells F| ≤ ε := by
  obtain ⟨mean, _, hi⟩ := And.intro (H.fine.coupling_eq_mean hρ · d') (H.fine.exists_coulomb_le hρ)
  --> mean : ∀ (x : ℝ), Integrable (fun n => ∫ (x_1 : Dir × Space), ↑(coulombHat x_1.2) * (chargeWave (centred (d' • ↑n)) x x_1 * ρ (↑n) (-x_1.2)) ∂𝕊.prod volume) 𝕊 ∧ ∫ (n : Dir), (fun n => ∫ (x_1 : Dir × Space), ↑(coulombHat x_1.2) * (chargeWave (centred (d' • ↑n)) x x_1 * ρ (↑n) (-x_1.2)) ∂𝕊.prod volume) n ∂𝕊 = coupling (dataMove.ofLength x) ρ (onShells (correlation dataPhase) x d')
  --> hi : ∀ (B : Dipole) (d : ℝ) (n : Space), Integrable (fun x => ↑(coulombHat x.2) * (chargeWave B d x * ρ n (-x.2))) (𝕊.prod volume) ∧ ∫ (x : Dir × Space), ‖(fun x => ↑(coulombHat x.2) * (chargeWave B d x * ρ n (-x.2))) x‖ ∂𝕊.prod volume ≤ atLength (wholeTaper 0) d * w✝
  grw [← re_difference, Complex.abs_re_le_norm, ← funext (mean · |>.2),
    ← (integral_difference (mean · |>.1)).2]
  --> ⊢ ‖∫ (x : Dir), difference fun x_1 => ∫ (x_2 : Dir × Space), ↑(coulombHat x_2.2) * (chargeWave (centred (d' • ↑x)) x_1 x_2 * ρ (↑x) (-x_2.2)) ∂𝕊.prod volume ∂𝕊‖ ≤ ε
  refine norm_mean_le fun n => ?_
  --> n : Dir
  --> ⊢ ‖difference fun x => ∫ (x_1 : Dir × Space), ↑(coulombHat x_1.2) * (chargeWave (centred (d' • ↑n)) x x_1 * ρ (↑n) (-x_1.2)) ∂𝕊.prod volume‖ ≤ ε
  rw [← (integral_difference (hi _ · n |>.1)).2]
  --> ⊢ ‖∫ (x : Dir × Space), difference fun x_1 => ↑(coulombHat x.2) * (chargeWave (centred (d' • ↑n)) x_1 x * ρ (↑n) (-x.2)) ∂𝕊.prod volume‖ ≤ ε
  simpa only [mul_assoc (coulombHat _ : ℂ), mul_comm _ (ρ _ _), difference_const_mul,
    waveDifference, chargeWave] using (h n).le

/-- The difference of the rules for the energy with a point, which is a Gaussian plus a core. -/
theorem abs_point_le :
    letI F := dataMove.pointEnergy (correlation dataPhase)
    |overFine F - overShells F| ≤ pointError := H.abs_sub_le_of_tame (.const 1) fun n => by
  --> ⊢ Tame (centred (0 • ↑n)) (fun x => 1) pointError
  have norm := H.hasNorm H.isSpectrum_charge
    (H.sampled_filter thin_bell (isFilter_gaussian H.rate_pos.le) fun j ω => by
      --> j : ℕ;  ω : Dir  ⊢ ‖↑(gaussian thin_rate (thin_number j • ↑ω))‖ ≤ thin_bell (min j move_count)
      grw [norm_gaussian, gaussian_node, (H.bell_mem j).2]) (.inl dataMove.charge_zero)
  --> norm : HasNorm dataMove.charge (fun x => ↑(gaussian thin_rate x)) √(8 * spectralSum ((thin_own_size * rexp (thin_rate * thin_tube ^ 2)) ^ 2) fun j => own 1 j * thin_bell j)
  rw [show centred _ = 0 by simp [centred]]
  --> ⊢ Tame 0 (fun x => 1) pointError
  exact ((H.tame_wide (by fun_prop) (H.tube_soft 0).2.1 norm 0).2.add
    (H.tame_short (by simp [OfClass, H.point, div_nonneg]) (.inl rfl))).congr (by simp)

theorem ofClass (hi : i < thin_count) (n : Dir) :
    OfClass (thin_class i) (centred (thin_length i • n)) := by
  have vector (x : Space) : (centred x).1 - (centred x).2 = x := by simp only [centred]; /-> ⊢ 2⁻¹ • x - -(2⁻¹ • x) = x -/ module
  rw [OfClass, dist_eq_norm, vector, Dir.norm_smul, abs_of_pos (H.length i hi).1]
  --> ⊢ thin_length i ∈ Set.Icc (↑(thin_least (thin_class i)) / 4) (↑(thin_most (thin_class i)) / 4)
  exact H.classes i hi

/-- The difference of the rules for the energy with a dipole, which is a blurred one plus two
cores. -/
theorem abs_pair_le (hi : i < thin_count) :
    letI F := (dataMove.pairEnergy (correlation dataPhase) · (thin_length i))
    |overFine F - overShells F| ≤ softError i + thin_tips i * shortError (thin_class i) := by
  refine H.abs_sub_le_of_tame (dataMove.bdd_ofLength _) fun n => ?_
  --> n : Dir
  --> ⊢ Tame (centred (thin_length i • ↑n)) (fun x => dataMove.ofLength (thin_length i) (↑n) (-x)) (softError i + …)
  have ⟨hB, le⟩ := And.intro (H.ofClass hi n) (H.norm_kernel_le hi (-n))
  --> hB : OfClass (thin_class i) (centred (thin_length i • ↑n))
  --> le : ‖dataMove.kernel (thin_length i • ↑(-n))‖ ≤ thin_tips i / 2
  rw [← add_halves (thin_tips i), add_mul]
  --> ⊢ Tame (centred (thin_length i • ↑n)) … (softError i + (thin_tips i / 2 * shortError (thin_class i) + thin_tips i / 2 * shortError (thin_class i)))
  refine ((H.tame_blurred hi hB (-n)).add
    (.add ((H.tame_short (hB.shift _) (.inl (neg_add_cancel _))).shift
        ((Complex.norm_conj _).trans_le le))
      ((H.tame_short (hB.shift _) (.inr (neg_add_cancel _))).shift le))).congr fun q => ?_
  --> q : Space
  --> ⊢ blurred (thin_length i • ↑(-n)) q + ((starRingEnd ℂ) (dataMove.kernel (thin_length i • ↑(-n))) * (fourierWave q (-(centred (thin_length i • ↑n)).1) * (1 - ↑(gaussian thin_rate q))) + dataMove.kernel (thin_length i • ↑(-n)) * (fourierWave q (-(centred (thin_length i • ↑n)).2) * (1 - ↑(gaussian thin_rate q)))) = dataMove.ofLength (thin_length i) (↑n) (-q)
  rw [Move.ofLength, ← dataMove.charge_map (.neg ℝ), dataMove.charge_eq]
  --> ⊢ … = dataMove.tips ((LinearIsometryEquiv.neg ℝ) (thin_length i • ↑n)) ((LinearIsometryEquiv.neg ℝ) (-q)) + dataMove.cloud ((LinearIsometryEquiv.neg ℝ) (thin_length i • ↑n)) ((LinearIsometryEquiv.neg ℝ) (-q))
  simp [blurred, Move.tips, centred]; ring

/-- **The shells give the energy of the move**, up to the errors of both rules. -/
theorem movedEnergy_le :
    dataMove.movedEnergy (correlation dataPhase) ≤
      2 * overShells (dataMove.pointEnergy (correlation dataPhase)) +
        dataMove.shellEnergy (correlation dataPhase) + (length_error + coulombError) := by
  have comm :=
    dataMove.pairEnergy_comm isCorrelation_data (isSymmetric_correlation isPhase_dataPhase)
  -- The difference of the squared rules is their sum times their difference.
  --> comm : ∀ (d d' : ℝ), dataMove.pairEnergy (correlation dataPhase) d d' = dataMove.pairEnergy (correlation dataPhase) d' d
  have pairs := le_of_abs_le (norm_sum_le_of_le (E := ℝ) (range thin_count) fun i hi =>
    norm_mul_le_of_le (α := ℝ)
      (show |if i < shell_count then -thin_volume i else thin_volume i| ≤ |thin_volume i| by
        split <;> simp)
      (H.abs_pair_le (mem_range.1 hi)))
  --> pairs : ∑ b ∈ range thin_count, (if b < shell_count then -thin_volume b else thin_volume b) * ((overFine fun x => dataMove.pairEnergy (correlation dataPhase) x (thin_length b)) - overShells fun x => dataMove.pairEnergy (correlation dataPhase) x (thin_length b)) ≤ ∑ b ∈ range thin_count, |thin_volume b| * (softError b + thin_tips b * shortError (thin_class b))
  grw [H.fine.movedEnergy_le, coulombError, ← le_of_abs_le H.abs_point_le, ← pairs,
    Move.shellEnergy]
  generalize dataMove.pairEnergy _ = F at *
  --> F : ℝ → ℝ → ℝ;  comm : ∀ (d d' : ℝ), F d d' = F d' d
  --> pairs : ∑ b ∈ range thin_count, … * ((overFine fun x => F x (thin_length b)) - overShells fun x => F x (thin_length b)) ≤ …
  --> ⊢ (long)
  have swap : overShells (fun d => overFine (F d)) = overFine fun d => overShells (F d) := by
    simp only [overShells, overFine, mul_sum]
    --> ⊢ ∑ a ∈ range shell_count, ∑ i ∈ range fine_count, shell_volume a * (fine_volume i * F (shell_length a) (fine_length i)) = ∑ a ∈ range fine_count, ∑ i ∈ range shell_count, fine_volume a * (shell_volume i * F (fine_length a) (shell_length i))
    rw [sum_comm]; congr! 2; rw [comm]; /-> x✝¹ : ℕ;  a✝¹ : x✝¹ ∈ range fine_count;  x✝ : ℕ;  a✝ : x✝ ∈ range shell_count  ⊢ shell_volume x✝ * (fine_volume x✝¹ * F (fine_length x✝¹) (shell_length x✝)) = fine_volume x✝¹ * (shell_volume x✝ * F (fine_length x✝¹) (shell_length x✝)) -/ ring
  simp only [comm _ (thin_length _), thin_count, sum_range_add]
  simp [sum_range, thin_volume, thin_length, mul_sub, overFine, overShells] at swap ⊢
  --> swap : ∑ i, shell_volume ↑i * ∑ i_1, fine_volume ↑i_1 * F (shell_length ↑i) (fine_length ↑i_1) = ∑ i, fine_volume ↑i * ∑ i_1, shell_volume ↑i_1 * F (fine_length ↑i) (shell_length ↑i_1)
  --> ⊢ (long)
  linarith

end ThinChecks

end Jellium.Sharp.Thin

end

end Jellium.Upper.Sharp.Thinning.Main

/-!
----------------------------------------------------------------------------------------------------
# Chapter 11. The currents of the move

`ThinnedChecks.energy_le` takes the brake's form to the same shells, and joins it with the Coulomb
energy.

* `Brake.Current`: The current of a dipole
* `Brake.Wave`: The partial waves of the current
* `Brake.Rows`: The kernels of the brake's form
* `Brake.Weight`: The weights of the brake's form
* `Brake.Metric`: The Coulomb energy and the brake, as one form
* `Sea.Harmonic`: Spherical harmonics and their products
* `Sea.Local`: Local fields and diagonals
* `Sea.Panel`: A basis that respects the Fermi surface
* `Sea.Lens`: The product of two orbitals of the sea
* `Sea.StructureFactor`: The free structure factor
* `Brake.Design`: The brake of the certificate, its form and its risk
* `Brake.Speed`: How fast the move carries the electrons
* `Brake.Slope`: Majorants of the gradient of the move's kernel
* `Brake.Mass`: The brake's form, as a matrix of kernels
* `Brake.Cell`: The charge and the current of a complex dipole, in space
* `Brake.Source`: The sources of the brake's form
* `Brake.Link`: The brake's form, as the energy of a source
* `Brake.Rule`: The fine rule and the stencil, for the brake's form
* `Brake.Fourier`: The brake's form, by wave vectors
* `Brake.Thinned`: From the fine rule to the shells, for the brake's form
* `Brake.Main`: The upper bound with a brake
* `Brake.Soft`: The brake on the grid
-/

section Jellium.Upper.Sharp.Brake.Current

/-!
# The current of a dipole

After the move, the density is an integral over dipoles, each of which carries a charge. In the same
way, each carries a current. The brake's form feels only its divergence, which is the derivative of
the charge by the dipole, along the wave vector: `q · ∇ₓ`. That grows with `q`, so we multiply it by
a *haze* `exp (-q²)`, which we take off the form. In space a haze is `unitGaussian 2`. With it, the
current has all the properties of a charge.

An electron that hasn't moved has a current too. It is a derivative at the length 0, for which we
use a *stencil* on the shortest shells. This adds a `nodeSource` to each of their currents.

## Main statements

* `Move.flux_eq` splits the current into the parts of the tips and of the cloud.
* `Brake.isCharge_source`: both sources of a shell are bounded and analytic in a tube.

The last file of this folder, `Main.lean`, has a guide to the others.
-/

open MeasureTheory Real Finset Numerics Jellium.Math Jellium.Kick Jellium.Dipoles
open Complex (I)
open scoped Shortcuts ComplexConjugate RealInnerProductSpace

noncomputable section

namespace Jellium.Sharp

/-- The symbol of the derivative of a kernel along `v`. -/
def nabla (v : Space) (f : Space → ℂ) (p : Space) : ℂ := -I * ⟪v, p⟫ * f p

/-- What central differences with the step `h` see of the momentum `p`. -/
def stepMomentum (h : ℝ) (p : Space) : Space := .toLp 2 fun b => p b * sinc (h * p b)

variable {f : Space → ℂ} {κ a H : ℝ} (h : ℝ) (v p x q : Space)

@[simp] theorem stepMomentum_zero : stepMomentum 0 p = p := by simp [stepMomentum]

theorem norm_stepMomentum_le : ‖stepMomentum h p‖ ≤ ‖p‖ := by
  simp only [EuclideanSpace.norm_eq, stepMomentum, norm_mul]
  --> ⊢ √(∑ x, (‖p.ofLp x‖ * ‖sinc (h * p.ofLp x)‖) ^ 2) ≤ √(∑ x, ‖p.ofLp x‖ ^ 2)
  gcongr
  --> x : Fin 3;  a✝ : x ∈ univ  ⊢ ‖p.ofLp x‖ * ‖sinc (h * p.ofLp x)‖ ≤ ‖p.ofLp x‖
  exact mul_le_of_le_one_right (norm_nonneg _) (abs_sinc_le_one _)

theorem isSchwartz_nabla (hf : IsSchwartz f) : IsSchwartz (nabla v f) :=
  hf.temperate_mul (by fun_prop)

/-- A slightly wider Gaussian absorbs one power. -/
theorem mul_gaussian_le (hκ : 0 ≤ κ) (ha : 0 < a) :
    (κ + ‖p‖) * gaussian a p ≤ brake_lever κ a * gaussian (35 / 36 * a) p := by
  obtain ⟨s, pos, rfl⟩ : ∃ s > 0, s ^ 2 = a := ⟨_, sqrt_pos.2 ha, sq_sqrt ha.le⟩
  --> ⊢ (κ + ‖p‖) * gaussian (s ^ 2) p ≤ brake_lever κ (s ^ 2) * gaussian (35 / 36 * s ^ 2) p
  rw [brake_lever, sqrt_sq pos.le, gaussian, gaussian,
    show -(35 / 36 * s ^ 2) * ‖p‖ ^ 2 = (s * ‖p‖ / 6) ^ 2 + -s ^ 2 * ‖p‖ ^ 2 by ring, exp_add,
    ← mul_assoc]
  --> ⊢ (κ + ‖p‖) * rexp (-s ^ 2 * ‖p‖ ^ 2) ≤ (κ + 3 / s) * rexp ((s * ‖p‖ / 6) ^ 2) * rexp (-s ^ 2 * ‖p‖ ^ 2)
  grw [← add_one_le_exp (_ ^ 2)]
  --> ⊢ (κ + ‖p‖) * rexp (-s ^ 2 * ‖p‖ ^ 2) ≤ (κ + 3 / s) * ((s * ‖p‖ / 6) ^ 2 + 1) * rexp (-s ^ 2 * ‖p‖ ^ 2)
  gcongr ?_ * _
  --> ⊢ κ + ‖p‖ ≤ (κ + 3 / s) * ((s * ‖p‖ / 6) ^ 2 + 1)
  linear_combination (norm := exact le_of_eq (by field)) (s * ‖p‖ / 6) ^ 2 * hκ +
    3 / s * sq_nonneg (s * ‖p‖ / 6 - 1)

/-- A derivative keeps a Gaussian envelope, with a slightly lower rate. -/
theorem tube_nabla (hf : Tube κ (H * gaussian a ·) f) (ha : 0 < a) {v : Space} {L : ℝ}
    (hv : ‖v‖ ≤ L) : Tube κ (L * H * brake_lever κ a * gaussian (35 / 36 * a) ·) (nabla v f) := by
  have hH := nonneg_of_mul_nonneg_left ((norm_nonneg _).trans (hf.norm_le 0)) (gaussian_pos _ _)
  --> hH : 0 ≤ H
  have hL := (norm_nonneg _).trans hv
  --> hL : 0 ≤ L
  refine (Tube.mul (β := fun p => L * (κ + ‖p‖))
    ⟨by fun_prop, fun p ω => .of_entire (g := fun z => -I * (⟪v, p⟫ + z * ⟪v, ω⟫)) hf.pos
      (by fun_prop) (by simp [inner_add_right, inner_smul_right]) fun z hz => ?_⟩ hf).mono
    fun p => by linear_combination L * H * mul_gaussian_le p hf.pos.le ha
  --> p : Space;  ω : Dir;  z : ℂ;  hz : |z.im| < κ
  --> ⊢ ‖-I * (↑⟪v, p⟫ + z * ↑⟪v, ↑ω⟫)‖ ≤ L * (κ + ‖p + z.re • ↑ω‖)
  have parts := add_le_add (abs_real_inner_le_norm v (p + z.re • ω))
    (abs_real_inner_le_norm v (z.im • ω))
  --> parts : |⟪v, p + z.re • ↑ω⟫| + |⟪v, z.im • ↑ω⟫| ≤ ‖v‖ * ‖p + z.re • ↑ω‖ + ‖v‖ * ‖z.im • ↑ω‖
  grw [← mul_add, hv, Dir.norm_smul, hz.le, add_comm _ κ] at parts
  --> parts : |⟪v, p + z.re • ↑ω⟫| + |⟪v, z.im • ↑ω⟫| ≤ L * (κ + ‖p + z.re • ↑ω‖)
  simpa using (Complex.norm_le_abs_re_add_abs_im _).trans
    (parts.trans' (by simp [inner_add_right, inner_smul_right]))

namespace Move

variable (W : Move)

/-- The symbol of the current, with one haze: that of the charge, times `-i p · q exp (-q²)`. -/
def fluxSymbol (q p : Space) : ℂ :=
  nabla (stepMomentum h p) (gaussian 1 ·) q * (pairSymbol W.symbol q p - 1)

/-- The current of the dipole `x`, from differences with the step `h`. It is exact for `h = 0`. -/
def flux : Charge := fun x q => kernelOf (W.fluxSymbol h q) x

@[fun_prop]
theorem continuous_fluxSymbol {X : Type} [TopologicalSpace X] {h : X → ℝ}
    {q p : X → Space} (hh : Continuous h) (hq : Continuous q) (hp : Continuous p) :
    Continuous fun z => W.fluxSymbol (h z) (q z) (p z) := by
  unfold fluxSymbol nabla stepMomentum pairSymbol; /-> ⊢ Continuous fun z => -I * ↑⟪WithLp.toLp 2 fun b => (p z).ofLp b * sinc (h z * (p z).ofLp b), q z⟫ * (fun x => ↑(gaussian 1 x)) (q z) * (W.symbol (p z + 2⁻¹ • q z) * (starRingEnd ℂ) (W.symbol (p z + -(2⁻¹ • q z))) - 1) -/ fun_prop

/-- The exact current is invariant under rotations and reflections. -/
theorem flux_map (U : Space ≃ₗᵢ[ℝ] Space) : W.flux 0 (U x) (U q) = W.flux 0 x q := by
  unfold flux fluxSymbol pairSymbol nabla gaussian
  --> ⊢ kernelOf (fun p => -I * ↑⟪stepMomentum 0 p, U q⟫ * (fun x => ↑(rexp (-1 * ‖x‖ ^ 2))) (U q) * (W.symbol (p + 2⁻¹ • U q) * (starRingEnd ℂ) (W.symbol (p + -(2⁻¹ • U q))) - 1)) (U x) = kernelOf (fun p => -I * ↑⟪stepMomentum 0 p, q⟫ * (fun x => ↑(rexp (-1 * ‖x‖ ^ 2))) q * (W.symbol (p + 2⁻¹ • q) * (starRingEnd ℂ) (W.symbol (p + -(2⁻¹ • q))) - 1)) x
  simp only [kernelOf, ← hat_comp_isometry, Function.comp_def, ← U.map_smul, ← map_neg U,
    ← U.map_add, W.symbol_congr (U.norm_map _), stepMomentum_zero, U.inner_map_map, U.norm_map]

theorem flux_zero : W.flux h x 0 = 0 := by simp [flux, kernelOf, hat, fluxSymbol, nabla]

/-- The exact current is real. -/
theorem conj_flux : conj (W.flux 0 x q) = W.flux 0 x q := by
  refine .trans ?_ (W.flux_map x q (.neg ℝ))
  --> ⊢ (starRingEnd ℂ) (flux 0 W x q) = flux 0 W ((LinearIsometryEquiv.neg ℝ) x) ((LinearIsometryEquiv.neg ℝ) q)
  unfold flux fluxSymbol pairSymbol nabla
  simp [kernelOf, conj_hat, mul_comm (conj _), gaussian_neg, -Complex.ofReal_inv]

/-- The current comes from the two tips and from the cloud. -/
theorem flux_eq (k : ℝ) (ω : Dir) :
    W.flux 0 x (k • ω) = (k * exp (-k ^ 2) : ℝ) *
      (((2 * kernelOf (nabla ω (W.symbol · - 1)) x + k * (I * W.kernel x)) *
          fourierWave x (-((2⁻¹ : ℝ) • k • ω))).re +
        (kernelOf (nabla ω (pairSymbol (W.symbol · - 1) (k • ω))) x).re) := by
  have hW := W.isSymbol.schwartz
  --> hW : IsSchwartz fun x => W.symbol x - 1
  set u := (2⁻¹ : ℝ) • k • ω.1 with hu
  --> ⊢ flux 0 W x (k • ↑ω) = ↑(k * rexp (-k ^ 2)) * (↑(… * fourierWave x (-u)).re + …)
  let A (p) := nabla ω (W.symbol · - 1) p + (k / 2 : ℝ) * (I * (W.symbol p - 1))
  have ⟨slope, plain⟩ := And.intro (isSchwartz_nabla ω hW) ((hW.const_mul I).const_mul (k / 2 : ℝ))
  --> slope : IsSchwartz (nabla ↑ω fun x => W.symbol x - 1)
  --> plain : IsSchwartz fun x => ↑(k / 2) * (I * (W.symbol x - 1))
  have tip : IsSchwartz fun p => A (p + u) := (slope.add plain).comp_add u
  have cloud : IsSchwartz (pairSymbol (W.symbol · - 1) (k • ω)) :=
    (hW.comp_add _).mul (hW.comp_add _).conjugate
  -- With `W = 1 + (W - 1)` at either end, the symbol has two linear terms, which are conjugate, and
  -- a quadratic one.
  have e (p) : W.fluxSymbol 0 (k • ω) p = (k * exp (-k ^ 2) : ℝ) *
      (A (p + u) + conj (A (-p + u)) + nabla ω (pairSymbol (W.symbol · - 1) (k • ω)) p) := by
    simp only [A, nabla, ← W.isSymbol.even (-p + u), neg_add, neg_neg]
    --> ⊢ fluxSymbol 0 W (k • ↑ω) p = ↑(k * rexp (-k ^ 2)) * (-I * ↑⟪↑ω, p + u⟫ * (W.symbol (p + u) - 1) + ↑(k / 2) * (I * (W.symbol (p + u) - 1)) + (starRingEnd ℂ) (-I * ↑⟪↑ω, -p + u⟫ * (W.symbol (p + -u) - 1) + ↑(k / 2) * (I * (W.symbol (p + -u) - 1))) + -I * ↑⟪↑ω, p⟫ * pairSymbol (fun x => W.symbol x - 1) (k • ↑ω) p)
    simp [u, fluxSymbol, nabla, pairSymbol, gaussian, Dir.norm_smul, inner_add_right,
      inner_smul_right, real_inner_comm p, map_ofNat]
    ring
  rw [← Complex.conj_eq_iff_re.1 (W.conj_flux ..), flux, funext e, kernelOf, hat_const_mul,
    hat_add (tip.integrable.fun_add tip.conjugate.integrable.comp_neg)
      (isSchwartz_nabla ω cloud).integrable,
    hat_add tip.integrable tip.conjugate.integrable.comp_neg,
    hat_comp_neg fun p => conj (A (p + u)), ← conj_hat, hat_comp_add A,
    hat_add slope.integrable plain.integrable, hat_const_mul, hat_const_mul, ← Complex.ofReal_add,
    ← Complex.ofReal_mul, Complex.ofReal_inj]
  simp only [kernel, kernelOf]
  generalize k * exp _ = c, ((2 * π) ^ 3)⁻¹ = c'
  --> c c' : ℝ  ⊢ (long)
  simp [map_ofNat]; ring

variable {W} (e : W.Envelope κ a H)
include e

/-- The symbol of the current is a Gaussian in the momentum `p`, uniformly for wave vectors in a
tube, and in the step. -/
theorem Envelope.tube_fluxSymbol :
    Tube (2 * κ) (fun _ => exp ((2 * κ) ^ 2) * brake_lever (2 * κ) 1 *
        (H * (2 + H) * brake_lever 0 (a / (1 + a))) * gaussian (35 / 36 * (a / (1 + a))) p)
      (W.fluxSymbol h · p) := by
  obtain ⟨hκ, ha, hH⟩ := And.intro (mul_pos two_pos e.κ_pos) (And.intro e.rate_pos e.height_nonneg)
  --> hκ : 0 < 2 * κ;  ha : 0 < a;  hH : 0 ≤ H
  have side (s : ℝ) (hs : |s| = 2⁻¹) :
      Tube (2 * κ) (fun q => H * gaussian a (p + s • q)) fun q => W.symbol (p + s • q) - 1 :=
    ⟨Continuous.measurable (by fun_prop), fun q ω => by
      --> s : ℝ;  hs : |s| = 2⁻¹;  q : Space;  ω : Dir
      --> ⊢ Strip (2 * κ) (fun z => H * gaussian a (p + s • (q + z.re • ↑ω))) fun t => W.symbol (p + s • (q + t • ↑ω)) - 1
      simpa only [smul_add, add_assoc, smul_comm s] using
        e.strip (p + s • q) (s • ω) hκ (by rw [Dir.norm_smul, hs]; /-> ⊢ 2 * κ * 2⁻¹ ≤ κ -/ linarith)⟩
  -- The haze outweighs the shifts of the two momenta.
  have wide (s : ℝ) (hs : s ^ 2 ≤ 35 / 36) (q) :
      gaussian (35 / 36 * 1) q * gaussian a (p + s • q) ≤ gaussian (a / (1 + a)) p := by
    have square := sq_nonneg ‖a • p + ((1 + a) * s) • q‖
    --> square : 0 ≤ ‖a • p + ((1 + a) * s) • q‖ ^ 2
    simp only [gaussian, ← exp_add, exp_le_exp, norm_add_sq_real, norm_smul, inner_smul_right,
      real_inner_smul_left, mul_pow, norm_eq_abs, sq_abs] at square ⊢
    --> square : 0 ≤ a ^ 2 * ‖p‖ ^ 2 + 2 * ((1 + a) * s * (a * ⟪p, q⟫)) + (1 + a) ^ 2 * s ^ 2 * ‖q‖ ^ 2
    --> ⊢ -(35 / 36 * 1) * ‖q‖ ^ 2 + -a * (‖p‖ ^ 2 + 2 * (s * ⟪p, q⟫) + s ^ 2 * ‖q‖ ^ 2) ≤ -(a / (1 + a)) * ‖p‖ ^ 2
    linear_combination (norm := exact le_of_eq (by field)) square / (1 + a) + ‖q‖ ^ 2 * hs
  have back := (side (-2⁻¹) (by simp)).conjugate
  --> back : Tube (2 * κ) (fun q => H * gaussian a (p + -2⁻¹ • q)) fun x => (starRingEnd ℂ) (W.symbol (p + -2⁻¹ • x) - 1)
  convert ((tube_nabla (tube_gaussian hκ zero_le_one) one_pos (norm_stepMomentum_le h p)).mul
    (((side 2⁻¹ (by simp)).mul
      ((back.mono fun _ => mul_le_of_le_one_right hH (gaussian_le_one ha.le _)).add
        (.const hκ norm_one.le))).add back)).mono fun q => ?_ using 2
  --> ⊢ fluxSymbol h W x✝ p = nabla (stepMomentum h p) (fun x => ↑(gaussian 1 x)) x✝ * ((W.symbol (p + 2⁻¹ • x✝) - 1) * ((starRingEnd ℂ) (W.symbol (p + -2⁻¹ • x✝) - 1) + 1) + (starRingEnd ℂ) (W.symbol (p + -2⁻¹ • x✝) - 1))
  · simp only [fluxSymbol, pairSymbol, neg_smul, map_sub, map_one]; /-> ⊢ … * (W.symbol (p + 2⁻¹ • x✝) * (starRingEnd ℂ) (W.symbol (p + -(2⁻¹ • x✝))) - 1) = nabla (stepMomentum h p) (fun x => ↑(gaussian 1 x)) x✝ * ((W.symbol (p + 2⁻¹ • x✝) - 1) * ((starRingEnd ℂ) (W.symbol (p + -(2⁻¹ • x✝))) - 1 + 1) + ((starRingEnd ℂ) (W.symbol (p + -(2⁻¹ • x✝))) - 1)) -/ ring
  --> q : Space
  --> ⊢ ‖p‖ * rexp (1 * (2 * κ) ^ 2) * brake_lever (2 * κ) 1 * gaussian (35 / 36 * 1) q * (H * gaussian a (p + 2⁻¹ • q) * (H + 1) + H * gaussian a (p + -2⁻¹ • q)) ≤ …
  have : 0 ≤ brake_lever (2 * κ) 1 := by unfold brake_lever; /-> ⊢ 0 ≤ 2 * κ + 3 / √1 -/ positivity
  rw [one_mul]
  --> ⊢ ‖p‖ * rexp ((2 * κ) ^ 2) * brake_lever (2 * κ) 1 * gaussian (35 / 36 * 1) q * … ≤ …
  linear_combination exp ((2 * κ) ^ 2) * brake_lever (2 * κ) 1 * H *
    (‖p‖ * ((H + 1) * wide 2⁻¹ (by norm_num) q + wide (-2⁻¹) (by norm_num) q) +
      (2 + H) * mul_gaussian_le p le_rfl (a := a / (1 + a)) (by positivity))

/-- The current is continuous in the step, the dipole and the wave vector together. -/
theorem Envelope.continuous_flux :
    Continuous fun z : ℝ × Space × Space => W.flux z.1 z.2.1 z.2.2 := by
  have := e.rate_pos
  --> this : 0 < a
  have le (z : ℝ × Space × Space) := ae_of_all volume fun p =>
    norm_mul_le_of_le (norm_fourierWave z.2.1 p).le ((e.tube_fluxSymbol z.1 p).norm_le z.2.2)
  --> le : ∀ (z : ℝ × Space × Space), ∀ᵐ (a_1 : Space), ‖fourierWave z.2.1 a_1 * fluxSymbol z.1 W z.2.2 a_1‖ ≤ 1 * (rexp ((2 * κ) ^ 2) * brake_lever (2 * κ) 1 * (H * (2 + H) * brake_lever 0 (a / (1 + a))) * gaussian (35 / 36 * (a / (1 + a))) a_1)
  refine (continuous_of_dominated
    (fun _ => Continuous.aestronglyMeasurable ?_) le ?_ (.of_forall ?_)).const_mul _
  --> x✝ : ℝ × Space × Space  ⊢ Continuous fun a => fourierWave x✝.2.1 a * fluxSymbol x✝.1 W x✝.2.2 a
  exacts [by fun_prop, ((integrable_gaussian (by positivity)).const_mul _).const_mul 1, by fun_prop]

end Move

namespace Brake

/-! ### The sources of the certificate -/

/-- The charge (0) or the current (1) of a dipole, for the step `h`. -/
def stepSource (i : ℕ) : Charge := if i = 0 then dataMove.charge else dataMove.flux h

/-- The current of a unit weight in the stencil, which is `-3 (n · q) exp (-q²)` for the axis `n`.
The mean of `3 n (n · ∇)` over the axes is the gradient. -/
def nodeSource : Charge := fun n q => -I * nabla ((3 / max 1 ‖n‖) • n) (gaussian 1 ·) q

/-- The two sources of shell `a`. The current includes its part of the stencil. -/
def source (a i : ℕ) : Charge :=
  if i = 0 then dataMove.ofLength (shell_length a) else fun n q =>
    dataMove.flux 0 (shell_length a • n) q + (brake_stencil a / shell_volume a : ℝ) * nodeSource n q

variable (a i : ℕ)

@[simp] theorem source_zero : source a 0 = dataMove.ofLength (shell_length a) := rfl

/-- The charge and the current of a dipole both vanish at the wave vector 0. -/
@[simp] theorem stepSource_neutral : stepSource h i x 0 = 0 := by
  cases i <;> simp [stepSource, dataMove.charge_zero, dataMove.flux_zero]

@[simp] theorem nodeSource_neutral : nodeSource x 0 = 0 := by simp [nodeSource, nabla]

theorem source_neutral : source a i x 0 = 0 := by
  cases i <;> simp [source, Move.ofLength, dataMove.charge_zero, dataMove.flux_zero]

theorem conj_source : conj (source a i x q) = source a i x q := by
  cases i <;>
    simp [source, Move.ofLength, dataMove.conj_charge, dataMove.conj_flux, nodeSource, nabla]

variable (E : HasEnvelopes)
include E

/-- The current is bounded in a tube, uniformly in the step. -/
theorem tube_flux : Tube (2 * move_tube 0) (fun _ => brake_flux_size) (dataMove.flux h x) := by
  obtain ⟨hκ, _⟩ := And.intro (E.isCharge 0).pos E.low.rate_pos
  --> hκ : 0 < 2 * move_tube 0;  right✝ : 0 < move_rate 0
  have rate : 0 < 35 / 36 * (move_rate 0 / (1 + move_rate 0)) := by positivity
  have flux : Tube _ (fun _ => _) (dataMove.flux h x) :=
    ⟨(E.low.continuous_flux.comp (f := (h, x, ·)) (by fun_prop)).measurable, fun q ω =>
      (Strip.integral (b := fun _ => _) hκ
        (fun p => ((E.low.tube_fluxSymbol h p).line q ω).const_mul (norm_fourierWave x p).le)
        (fun _ => Continuous.measurable (by fun_prop))
        (fun _ _ => ⟨_, ((integrable_gaussian rate).const_mul _).const_mul _,
          .of_forall fun _ => le_rfl, le_rfl⟩) continuous_const).const_mul norm_fourierFactor⟩
  --> flux : Tube (2 * move_tube 0) (fun x => ((2 * π) ^ 3)⁻¹ * ∫ (x : Space), 1 * (rexp ((2 * move_tube 0) ^ 2) * brake_lever (2 * move_tube 0) 1 * (move_height 0 * (2 + move_height 0) * brake_lever 0 (move_rate 0 / (1 + move_rate 0))) * gaussian (35 / 36 * (move_rate 0 / (1 + move_rate 0))) x) ∂volume) (Move.flux h dataMove x)
  refine flux.mono fun _ => le_of_eq ?_
  --> ⊢ ((2 * π) ^ 3)⁻¹ * ∫ (x : Space), 1 * (rexp ((2 * move_tube 0) ^ 2) * brake_lever (2 * move_tube 0) 1 * (move_height 0 * (2 + move_height 0) * brake_lever 0 (move_rate 0 / (1 + move_rate 0))) * gaussian (35 / 36 * (move_rate 0 / (1 + move_rate 0))) x) ∂volume = brake_flux_size
  simp only [integral_const_mul, integral_gaussian_eq_mass rate, brake_flux_size, brake_flux_rate,
    brake_haze_size, show sharp_bell_mass = gaussianMass from rfl]
  --> ⊢ ((2 * π) ^ 3)⁻¹ * (1 * (… * gaussianMass …)) = rexp ((2 * move_tube 0) ^ 2) * brake_lever (2 * move_tube 0) 1 * (move_height 0 * (2 + move_height 0) * brake_lever 0 (move_rate 0 / (1 + move_rate 0)) * gaussianMass (35 / 36 * (move_rate 0 / (1 + move_rate 0))) / (2 * π) ^ 3)
  ring

/-- **The current is as good as a charge.** -/
theorem isCharge_flux : IsCharge (2 * move_tube 0) brake_flux_size (dataMove.flux 0) :=
  ⟨(E.low.continuous_flux.comp' (.prodMk_right 0) :), (tube_flux 0 · E),
    fun U x q => dataMove.flux_map x q U⟩

/-- The current of a weight in the stencil is as good as a charge. -/
theorem isCharge_nodeSource : IsCharge (2 * move_tube 0) (3 * brake_haze_size) nodeSource := by
  have hκ := (E.isCharge 0).pos
  --> hκ : 0 < 2 * move_tube 0
  refine ⟨by unfold nodeSource nabla; /-> ⊢ Continuous fun p => -I * (-I * ↑⟪(3 / max 1 ‖p.1‖) • p.1, p.2⟫ * (fun x => ↑(gaussian 1 x)) p.2) -/ fun_prop (disch := intro; /-> x✝ : Space × Space  ⊢ max 1 ‖x✝.1‖ ≠ 0 -/ positivity),
    fun n => ((Tube.const hκ (M := 1) (by simp)).mul
      (tube_nabla (tube_gaussian hκ zero_le_one) one_pos (L := 3) ?_)).mono fun q => ?_,
    fun U _ _ => by simp [nodeSource, nabla, gaussian, real_inner_smul_left]⟩
  --> n : Space  ⊢ ‖(3 / max 1 ‖n‖) • n‖ ≤ 3
  · grw [norm_smul, norm_div, div_mul_comm,
      div_le_one_of_le₀ ((le_max_right ..).trans (le_norm_self _)) (norm_nonneg _)]
    --> ⊢ 1 * ‖3‖ ≤ 3
    simp
  --> n q : Space
  --> ⊢ 1 * (3 * rexp (1 * (2 * move_tube 0) ^ 2) * brake_lever (2 * move_tube 0) 1 * gaussian (35 / 36 * 1) q) ≤ 3 * brake_haze_size
  have : 0 ≤ brake_lever (2 * move_tube 0) 1 := by unfold brake_lever; /-> ⊢ 0 ≤ 2 * move_tube 0 + 3 / √1 -/ positivity
  grw [gaussian_le_one (by norm_num) q]
  --> ⊢ 1 * (3 * rexp (1 * (2 * move_tube 0) ^ 2) * brake_lever (2 * move_tube 0) 1 * 1) ≤ 3 * brake_haze_size
  simp [brake_haze_size, mul_assoc]

/-- Both sources of a shell are invariant under rotations, and bounded in a tube. -/
theorem isCharge_source : IsCharge (2 * move_tube 0) (brake_source_size a i) (source a i) := by
  obtain _ | i := i
  --> ⊢ IsCharge (2 * move_tube 0) (brake_source_size a 0) (source a 0)
  · exact E.isCharge _
  --> ⊢ IsCharge (2 * move_tube 0) (brake_source_size a (i + 1)) (source a (i + 1))
  have ⟨flux, node⟩ := And.intro ((isCharge_flux E).scale (shell_length a)) (isCharge_nodeSource E)
  --> flux : IsCharge (2 * move_tube 0) brake_flux_size fun n => Move.flux 0 dataMove (shell_length a • n)
  --> node : IsCharge (2 * move_tube 0) (3 * brake_haze_size) nodeSource
  exact ⟨flux.continuous.add (node.continuous.const_mul _),
    fun n => (flux.tube n).add ((Tube.const node.pos (Complex.norm_real _).le).mul (node.tube n)),
    fun U _ _ => by simp [source, flux.invariant, node.invariant]⟩

end Brake

end Jellium.Sharp

end

end Jellium.Upper.Sharp.Brake.Current

section Jellium.Upper.Sharp.Brake.Wave

/-!
# The partial waves of the current

We expand the current of a dipole in Legendre polynomials, of the angle between its axis and the
wave vector. The derivative along the wave vector multiplies a symbol by a cosine, which links only
neighbouring degrees. So the tables for the charges also give the currents. We treat the tips, the
cloud and the stencil in turn.

## Main statement

* `HasCurrents.nearSeries`: the partial waves of `Currents.py` have at most the errors that it
  computes.
-/

open MeasureTheory Real Finset Numerics Jellium.Math Jellium.Kick Jellium.Dipoles
open Complex (I)
open scoped Shortcuts ComplexConjugate RealInnerProductSpace

noncomputable section

namespace Jellium.Sharp

variable {L N i : ℕ} {ε c d k : ℝ}

/-- The partial waves of a function times the cosine. -/
def timesCosine (a : ℕ → ℂ) (l : ℕ) : ℂ := brake_rung (l + 1) * a (l + 1) + brake_rung l * a (l - 1)

@[simp] theorem brake_rung_zero : brake_rung 0 = 0 := by simp [brake_rung]

/-- The recurrence of the normalised Legendre polynomials. -/
theorem cosine_mul_zonal (l : ℕ) (c : ℝ) :
    c * zonal l c = brake_rung (l + 1) * zonal (l + 1) c + brake_rung l * zonal (l - 1) c := by
  simp only [brake_rung, zonal, Nat.add_sub_cancel]
  --> ⊢ c * (√(2 * ↑l + 1) * legendre l c) = ↑(l + 1) / (√(2 * ↑l + 1) * √(2 * ↑(l + 1) + 1)) * (√(2 * ↑(l + 1) + 1) * legendre (l + 1) c) + ↑l / (√(2 * ↑(l - 1) + 1) * √(2 * ↑l + 1)) * (√(2 * ↑(l - 1) + 1) * legendre (l - 1) c)
  field_simp
  --> ⊢ c * √(2 * ↑l + 1) ^ 2 * legendre l c = ↑(l + 1) * legendre (l + 1) c + ↑l * legendre (l - 1) c
  rw [sq_sqrt (by positivity)]
  --> ⊢ c * (2 * ↑l + 1) * legendre l c = ↑(l + 1) * legendre (l + 1) c + ↑l * legendre (l - 1) c
  push_cast
  --> ⊢ c * (2 * ↑l + 1) * legendre l c = (↑l + 1) * legendre (l + 1) c + ↑l * legendre (l - 1) c
  linear_combination mul_legendre l c

/-- Multiplying a series by the cosine. Since that is at most 1, the error grows only by what
crosses the last degree. -/
theorem _root_.Jellium.Math.NearSeries.mul_cosine {f : ℝ → ℂ} {a : ℕ → ℂ} (h : NearSeries f L a ε) :
    NearSeries (fun c => c * f c) L (timesCosine a) (ε + brake_rung L * (‖a (L - 1)‖ + ‖a L‖)) := by
  -- The recurrence telescopes.
  have edge (L) (c : ℝ) : c * zonalSum L a c - zonalSum L (timesCosine a) c =
      brake_rung L * (a (L - 1) * zonal L c - a L * zonal (L - 1) c) := by
    induction L with | zero => simp [zonalSum] | succ l ih => ?_
    --> h : NearSeries f L a ε;  l : ℕ
    --> ih : ↑c * zonalSum l a c - zonalSum l (timesCosine a) c = ↑(brake_rung l) * (a (l - 1) * ↑(zonal l c) - a l * ↑(zonal (l - 1) c))
    --> ⊢ ↑c * zonalSum (l + 1) a c - zonalSum (l + 1) (timesCosine a) c = ↑(brake_rung (l + 1)) * (a (l + 1 - 1) * ↑(zonal (l + 1) c) - a (l + 1) * ↑(zonal (l + 1 - 1) c))
    have key := congrArg Complex.ofReal (cosine_mul_zonal l c)
    --> key : ↑(c * zonal l c) = ↑(brake_rung (l + 1) * zonal (l + 1) c + brake_rung l * zonal (l - 1) c)
    push_cast [zonalSum, sum_range_succ, timesCosine] at key ih ⊢
    --> ih : ↑c * ∑ l ∈ range l, a l * ↑(zonal l c) - ∑ l ∈ range l, (↑(brake_rung (l + 1)) * a (l + 1) + ↑(brake_rung l) * a (l - 1)) * ↑(zonal l c) = …
    --> key : ↑c * ↑(zonal l c) = ↑(brake_rung (l + 1)) * ↑(zonal (l + 1) c) + ↑(brake_rung l) * ↑(zonal (l - 1) c)
    --> ⊢ ↑c * (∑ l ∈ range l, a l * ↑(zonal l c) + a l * ↑(zonal l c)) - (∑ l ∈ range l, (↑(brake_rung (l + 1)) * a (l + 1) + ↑(brake_rung l) * a (l - 1)) * ↑(zonal l c) + (↑(brake_rung (l + 1)) * a (l + 1) + ↑(brake_rung l) * a (l - 1)) * ↑(zonal l c)) = ↑(brake_rung (l + 1)) * (a l * ↑(zonal (l + 1) c) - a (l + 1) * ↑(zonal l c))
    linear_combination ih + a l * key
  have unit (l) (z : ℂ) : NormLe heightMeasure (z * zonal l ·) ‖z‖ :=
    ((normLe_zonalSum (l + 1) (if · = l then z else 0)).congr (by simp [zonalSum])).mono
      (by simp [apply_ite norm])
  have inside : NormLe heightMeasure (fun c => c * (f c - zonalSum L a c)) ε :=
    sqrt_sq h.nonneg ▸ .of_sq_le (.mul (by fun_prop) h.memLp.aestronglyMeasurable) h.integrable_sq
      (ae_height.mono fun c hc => by
        --> c : ℝ;  hc : c ∈ Set.Icc (-1) 1  ⊢ ‖↑c * (f c - zonalSum L a c)‖ ^ 2 ≤ ‖f c - zonalSum L a c‖ ^ 2
        grw [norm_mul, Complex.norm_real, norm_eq_abs, abs_le.2 hc, one_mul]) h.integral_le
  exact (inside.add (((unit L _).sub (unit (L - 1) _)).const_mul
    (Complex.norm_of_nonneg (by unfold brake_rung; positivity)).le)).congr
    fun c => by linear_combination -edge L c

namespace Brake

/-- The tables of the charges, and the assertions of `Currents.py`. -/
structure HasCurrents : Prop extends HasCharges where
  kernel : 1 < 35 / 36 * move_rate 1 * (move_spacing * move_spheres) ^ 2
  numbers : ∀ i < move_numbers, 1 < brake_degrees i ∧ brake_degrees i ≤ move_degrees ∧
    (move_rows i = 0 ∨ 1 < 35 / 36 * (2 * move_rate 1) * (move_spacing * move_rows i) ^ 2)

variable (d k i) (l : ℕ)

/-- Partial wave `l` of the derivative of the tips, at the length `d` and the wave number `k`. -/
def tipsWave : ℝ :=
  brake_tips d (move_kernel 0 d) (move_kernel 1 d) (brake_kernel_slope 0 d)
    (brake_kernel_slope 1 d) k l

/-- The error of the first `l` partial waves of the derivative of the tips. -/
def tipsError : ℝ :=
  brake_tips_error d √(move_kernel 0 d ^ 2 + move_kernel 1 d ^ 2)
    (brake_kernel_slope 0 d) (brake_kernel_slope 1 d) k l

/-- The partial waves of the derivative of the cloud, at wave number `i`. -/
def driftWave : ℝ :=
  ∑ m ∈ range (move_rows i),
    sharp_wave l (d * move_momentum m) / √(2 * l + 1) * brake_drift_symbol i m l

/-- A node of the stencil has a single partial wave. -/
theorem nearSeries_node (hL : 1 < L) :
    NearSeries (nodeSource.profile k) L
      (fun l => (if l = 1 then -√3 * (k * exp (-k ^ 2)) else 0 : ℝ)) 0 := by
  refine NearSeries.of_eq (f := fun c => (-3 * (k * exp (-k ^ 2)) * c : ℝ))
    (.of_le (by fun_prop) fun c _ => ?_) (fun c hc => ?_) (fun _ _ => rfl) le_rfl
  --> c : ℝ;  x✝ : c ∈ Set.Icc (-1) 1
  --> ⊢ ‖↑(-3 * (k * rexp (-k ^ 2)) * c) - zonalSum L (fun x => ↑(if x = 1 then -√3 * (k * rexp (-k ^ 2)) else 0)) c‖ ≤ 0
  · simp only [zonalSum]; norm_cast
    --> ⊢ ‖↑(Int.negSucc 2) * (k * rexp (-k ^ 2)) * c - ∑ x ∈ range L, … * zonal x c‖ ≤ 0
    norm_num [hL, zonal, legendre, gegenbauer]
    --> ⊢ -(3 * (k * rexp (-k ^ 2)) * c) + √3 * (k * rexp (-k ^ 2)) * (√3 * c) = 0
    grind
  --> c : ℝ;  hc : c ∈ Set.Icc (-1) 1  ⊢ ↑(-3 * (k * rexp (-k ^ 2)) * c) = nodeSource.profile k c
  · simp [Charge.profile, nodeSource, nabla, norm_direction hc, inner_smul_right,
      real_inner_comm Dir.up.1, inner_up_direction, gaussian, Dir.norm_smul, ← mul_assoc]
    --> ⊢ 3 * ↑k * Complex.exp (-↑k ^ 2) * ↑c = ↑k * 3 * ↑c * Complex.exp (-↑k ^ 2)
    ring

namespace HasCurrents

variable {d k i} (H : HasCurrents) {a : ℕ} (ha : a < shell_count) (hd : 0 < d ∧ d ≤ move_longest)
include H

include ha in
/-- A bound on both sources, at all wave numbers from `k` on. -/
theorem norm_source_le (s : ℕ) (n : Dir) {q : Space} (hq : |k| ≤ ‖q‖) :
    ‖source a s n q‖ ≤ brake_source_beyond a s k := by
  cases s
  --> ⊢ ‖source a 0 (↑n) q‖ ≤ brake_source_beyond a 0 k
  exacts [H.norm_charge_le ha n hq, ((isCharge_source a _ H.toHasEnvelopes).tube n).norm_le q]

include hd

/-- The spheres on which we integrate a symbol also serve for the derivative of its kernel. -/
theorem norm_nabla_sub_spheres {f : Space → ℂ} {A B α β : ℝ}
    (low : Tube (move_tube 0) (A * gaussian α ·) f)
    (steep : Tube (move_tube 1) (B * gaussian β ·) f)
    (hα : 0 < α) (hβ : 0 < β) (hN : N = 0 ∨ 1 < 35 / 36 * β * (move_spacing * N) ^ 2) (n : Dir) :
    ‖kernelOf (nabla Dir.up f) (d • n) - ∑ m ∈ range N, sphereWeight move_spacing m *
        ∫ ω, fourierWave (d • n) (move_momentum m • ω) * nabla Dir.up f (move_momentum m • ω) ∂𝕊‖ ≤
      brake_radial_error A α B β N := by
  replace ⟨low, steep⟩ :=
    And.intro (tube_nabla low hα Dir.up.norm.le) (tube_nabla steep hβ Dir.up.norm.le)
  --> low : Tube (move_tube 0) (fun x => 1 * A * brake_lever (move_tube 0) α * gaussian (35 / 36 * α) x) (nabla (↑Dir.up) f)
  --> steep : Tube (move_tube 1) (fun x => 1 * B * brake_lever (move_tube 1) β * gaussian (35 / 36 * β) x) (nabla (↑Dir.up) f)
  rw [one_mul] at low steep
  --> low : Tube (move_tube 0) (fun x => A * brake_lever (move_tube 0) α * gaussian (35 / 36 * α) x) (nabla (↑Dir.up) f)
  --> steep : Tube (move_tube 1) (fun x => B * brake_lever (move_tube 1) β * gaussian (35 / 36 * β) x) (nabla (↑Dir.up) f)
  refine iteInduction (fun none => ?_) fun some => norm_kernelOf_sub_spheres low (by positivity)
    steep.norm_le H.spacing_pos (hN.resolve_left some) (by grind [Dir.norm_smul])
  --> none : N = 0  ⊢ … ≤ B * brake_lever (move_tube 1) β * sharp_bell_mass (35 / 36 * β) / (2 * π) ^ 3
  have key := norm_kernelOf_le_of_tube steep (by positivity) (d • n)
  --> key : ‖kernelOf (nabla (↑Dir.up) f) (d • ↑n)‖ ≤ kernelSize (35 / 36 * β) (B * brake_lever (move_tube 1) β) * rexp (-(move_tube 1 * ‖d • ↑n‖))
  rw [none, sum_range_zero, sub_zero]
  --> ⊢ ‖kernelOf (nabla (↑Dir.up) f) (d • ↑n)‖ ≤ B * brake_lever (move_tube 1) β * sharp_bell_mass (35 / 36 * β) / (2 * π) ^ 3
  exact key.trans (mul_le_of_le_one_right
    (nonneg_of_mul_nonneg_left ((norm_nonneg _).trans key) (exp_pos _)) (by simp [steep.pos]))

/-- The checker has the derivative of the kernel `w`. -/
theorem norm_slope_sub_le (n : Dir) :
    ‖kernelOf (nabla Dir.up (dataMove.symbol · - 1)) (d • n) -
        ⟪Dir.up.1, n⟫ * ⟨brake_kernel_slope 0 d, brake_kernel_slope 1 d⟩‖ ≤
      brake_tip_slope_error := by
  refine le_of_eq_of_le ?_ (H.norm_nabla_sub_spheres hd H.low.tube H.steep.tube H.low.rate_pos
    H.steep.rate_pos (.inr H.kernel) n)
  -- Each sphere gives the derivative of a spherical wave.
  --> ⊢ … = ‖kernelOf (nabla ↑Dir.up fun x => dataMove.symbol x - 1) (d • ↑n) - ∑ m ∈ range move_spheres, ↑(sphereWeight move_spacing m) * ∫ (ω : Dir), fourierWave (d • ↑n) (move_momentum m • ↑ω) * nabla (↑Dir.up) (fun x => dataMove.symbol x - 1) (move_momentum m • ↑ω) ∂𝕊‖
  have mean {p : ℝ} (hd : 0 < d) (hp : 0 < p) :
      ∫ ω, fourierWave (d • n) (p • ω) * nabla Dir.up (dataMove.symbol · - 1) (p • ω) ∂𝕊 =
        ⟪Dir.up.1, n⟫ * (((cos (d * p) - sin (d * p) / (d * p)) / d : ℝ) *
          dataMove.symbolSubOne (p ^ 2 : ℝ)) := by
    have e : (cos (d * p) - sin (d * p) / (d * p)) / d = -p * bessel 1 (d * p) := by
      rw [← mul_bessel_zero, mul_div_cancel_left₀ _ (by positivity), ← neg_sub, ← mul_bessel_one]
      --> ⊢ -(d * p * bessel 1 (d * p)) / d = -p * bessel 1 (d * p)
      field
    have key := congrArg (-I * p * dataMove.symbolSubOne (p ^ 2 : ℝ) / √3 * ·)
      (mean_wave_mul_zonal n d p 1)
    --> key : -I * ↑p * dataMove.symbolSubOne ↑(p ^ 2) / ↑√3 * ∫ (m : Dir), fourierWave (d • ↑n) (p • ↑m) * ↑(zonal 1 ⟪↑Dir.up, ↑m⟫) ∂𝕊 = -I * ↑p * dataMove.symbolSubOne ↑(p ^ 2) / ↑√3 * ((-I) ^ 1 * ↑(bessel 1 (d * p)) * ↑(zonal 1 ⟪↑Dir.up, ↑n⟫))
    simp only [e, nabla, dataMove.symbol_sub_one, Dir.norm_smul, sq_abs, inner_smul_right,
      ← integral_const_mul] at key ⊢
    --> key : ∫ (a : Dir), … * (fourierWave (d • ↑n) (p • ↑a) * ↑(zonal 1 ⟪↑Dir.up, ↑a⟫)) ∂𝕊 = …
    --> ⊢ ∫ (ω : Dir), fourierWave (d • ↑n) (p • ↑ω) * (-I * ↑(p * ⟪↑Dir.up, ↑ω⟫) * dataMove.symbolSubOne ↑(p ^ 2)) ∂𝕊 = ↑⟪↑Dir.up, ↑n⟫ * (↑(-p * bessel 1 (d * p)) * dataMove.symbolSubOne ↑(p ^ 2))
    have root : (√3 : ℂ) ≠ 0 := by simp
    refine .trans (congrArg _ (funext fun _ => ?_)) (key.trans ?_) <;>
      norm_num [zonal, legendre, gegenbauer] <;> field_simp
    --> ⊢ -(I ^ 2 * ↑p * dataMove.symbolSubOne (↑p ^ 2) * ↑(bessel 1 (d * p)) * ↑⟪↑Dir.up, ↑n⟫) = ↑p * dataMove.symbolSubOne (↑p ^ 2) * ↑(bessel 1 (d * p)) * ↑⟪↑Dir.up, ↑n⟫
    simp
  simp only [fun m => mean (p := move_momentum m) hd.1 (midNode_pos H.spacing_pos m),
    mul_left_comm _ (⟪Dir.up.1, n⟫ : ℂ), ← mul_sum]
  --> ⊢ … = ‖… - ↑⟪↑Dir.up, ↑n⟫ * ∑ i ∈ range move_spheres, ↑(sphereWeight move_spacing i) * (↑((cos (d * move_momentum i) - sin (d * move_momentum i) / (d * move_momentum i)) / d) * dataMove.symbolSubOne ↑(move_momentum i ^ 2))‖
  congr 3
  --> ⊢ { re := brake_kernel_slope 0 d, im := brake_kernel_slope 1 d } = ∑ i ∈ range move_spheres, ↑(sphereWeight move_spacing i) * (↑((cos (d * move_momentum i) - sin (d * move_momentum i) / (d * move_momentum i)) / d) * dataMove.symbolSubOne ↑(move_momentum i ^ 2))
  apply Complex.ext <;> simp only [dataMove_symbolSubOne, Complex.re_sum, Complex.im_sum,
    Complex.re_ofReal_mul, Complex.im_ofReal_mul, brake_kernel_slope, mul_assoc] <;> rfl

/-- The partial waves of the derivative of the tips. -/
theorem nearSeries_tips (hk : 0 < k) (L : ℕ) :
    NearSeries (fun c =>
        letI x := d • direction c 0
        ((2 * kernelOf (nabla Dir.up (dataMove.symbol · - 1)) x + k * (I * dataMove.kernel x)) *
          fourierWave x (-((2⁻¹ : ℝ) • k • Dir.up))).re) L
      (tipsWave d k ·) (tipsError d k L) := by
  -- Each tip is a plane wave in the cosine. The derivative acts on its charge, which gives one more
  -- cosine, or on its place.
  have wave := nearSeries_sharp_wave (half_pos (mul_pos hd.1 hk)) L
  --> wave : NearSeries (fun c => Complex.exp (↑(d * k / 2) * (↑c * I))) L (fun l => I ^ l * ↑(sharp_wave l (d * k / 2))) (sharp_wave_tail L (d * k / 2) + ↑L * 1e-16)
  have cont := (isSchwartz_kernelOf (isSchwartz_nabla Dir.up dataMove.isSymbol.schwartz)).continuous
  --> cont : Continuous (kernelOf (nabla ↑Dir.up fun x => dataMove.symbol x - 1))
  refine (((wave.mul_cosine.const_mul
    (z := 2 * ⟨brake_kernel_slope 0 d, brake_kernel_slope 1 d⟩) le_rfl).add
    (wave.const_mul (z := k * (I * ⟨move_kernel 0 d, move_kernel 1 d⟩)) le_rfl)).perturb
    (δ := 2 * brake_tip_slope_error + k * move_kernel_error d)
    (.of_bound (Continuous.aestronglyMeasurable ?_) (ae_height.mono fun c hc => ?_))).re.of_eq
    (fun _ _ => rfl) (fun l _ => congrArg _ ?_) ?_
  --> ⊢ Continuous fun c => … * … - (2 * { re := brake_kernel_slope 0 d, im := brake_kernel_slope 1 d } * (↑c * Complex.exp (↑(d * k / 2) * (↑c * I))) + ↑k * (I * { re := move_kernel 0 d, im := move_kernel 1 d }) * Complex.exp (↑(d * k / 2) * (↑c * I)))
  · fun_prop
  --> c : ℝ;  hc : c ∈ Set.Icc (-1) 1
  --> ⊢ ‖… * … - (2 * { re := brake_kernel_slope 0 d, im := brake_kernel_slope 1 d } * (↑c * Complex.exp (↑(d * k / 2) * (↑c * I))) + ↑k * (I * { re := move_kernel 0 d, im := move_kernel 1 d }) * Complex.exp (↑(d * k / 2) * (↑c * I)))‖ ≤ 2 * brake_tip_slope_error + k * move_kernel_error d
  · let n : Dir := ⟨direction c 0, by simp [norm_direction hc]⟩
    refine le_of_eq_of_le (congrArg _ ?_) ((norm_mul_le_of_le
      (norm_add_le_of_le (norm_mul_le_of_le Complex.norm_two.le (H.norm_slope_sub_le hd n))
        (norm_mul_le_of_le (a₁ := k * I) (by simp [abs_of_pos hk]) (H.norm_kernel_sub_le hd.1)))
      (norm_fourierWave (d • n) (-((2⁻¹ : ℝ) • k • Dir.up))).le).trans_eq (mul_one _))
    --> ⊢ … = (2 * (kernelOf (nabla ↑Dir.up fun x => dataMove.symbol x - 1) (d • ↑n) - ↑⟪↑Dir.up, ↑n⟫ * { re := brake_kernel_slope 0 d, im := brake_kernel_slope 1 d }) + ↑k * I * (dataMove.kernel (d • ↑Dir.up) - { re := move_kernel 0 d, im := move_kernel 1 d })) * fourierWave (d • ↑n) (-(2⁻¹ • k • ↑Dir.up))
    rw [← dataMove.kernel_smul _ n]
    --> ⊢ … = (… + ↑k * I * (dataMove.kernel (d • ↑n) - …)) * …
    simp only [n, fourierWave, inner_neg_right, inner_smul_right, real_inner_comm Dir.up.1,
      inner_up_direction]
    --> ⊢ … * Complex.exp (↑(- -(2⁻¹ * (k * (d * c)))) * I) - … = (2 * (kernelOf … (d • direction c 0) - ↑c * …) + ↑k * I * (dataMove.kernel (d • direction c 0) - …)) * Complex.exp (↑(- -(2⁻¹ * (k * (d * c)))) * I)
    push_cast; /-> ⊢ … * Complex.exp (- -(2⁻¹ * (↑k * (↑d * ↑c))) * I) - (… * (↑c * Complex.exp (↑d * ↑k / 2 * (↑c * I))) + … * Complex.exp (↑d * ↑k / 2 * (↑c * I))) = … * Complex.exp (- -(2⁻¹ * (↑k * (↑d * ↑c))) * I) -/ ring_nf
  --> l : ℕ;  x✝ : l < L
  --> ⊢ (2 * { re := brake_kernel_slope 0 d, im := brake_kernel_slope 1 d } * timesCosine (fun l => I ^ l * ↑(sharp_wave l (d * k / 2))) l + ↑k * (I * { re := move_kernel 0 d, im := move_kernel 1 d }) * (I ^ l * ↑(sharp_wave l (d * k / 2)))).re = tipsWave d k l
  · cases l <;> simp [tipsWave, brake_tips, brake_turn, timesCosine, sharp_quarter_eq, pow_succ]
    --> x✝ : n✝ + 1 < L  ⊢ (long)
    ring
  --> ⊢ ‖2 * { re := brake_kernel_slope 0 d, im := brake_kernel_slope 1 d }‖ * (sharp_wave_tail L (d * k / 2) + ↑L * 1e-16 + brake_rung L * (‖I ^ (L - 1) * ↑(sharp_wave (L - 1) (d * k / 2))‖ + ‖I ^ L * ↑(sharp_wave L (d * k / 2))‖)) + ‖↑k * (I * { re := move_kernel 0 d, im := move_kernel 1 d })‖ * (sharp_wave_tail L (d * k / 2) + ↑L * 1e-16) + (2 * brake_tip_slope_error + k * move_kernel_error d) ≤ tipsError d k L
  · simp [tipsError, brake_tips_error, Complex.norm_def ⟨_, _⟩, sq, abs_of_pos hk]

variable (hi : i < move_numbers)
include hi

/-- The partial waves of the derivative of the cloud. -/
theorem nearSeries_drift :
    NearSeries (fun c =>
        (kernelOf (nabla Dir.up (pairSymbol (dataMove.symbol · - 1) (move_number i • Dir.up)))
          (d • direction c 0)).re)
      (brake_degrees i) (driftWave i d ·) (brake_drift_error i) := by
  obtain ⟨⟨-, few, reach⟩, hW⟩ := And.intro (H.numbers i hi) dataMove.isSymbol.schwartz
  --> hW : IsSchwartz fun x => dataMove.symbol x - 1;  few : brake_degrees i ≤ move_degrees
  --> reach : move_rows i = 0 ∨ 1 < 35 / 36 * (2 * move_rate 1) * (move_spacing * ↑(move_rows i)) ^ 2
  have pos (m) : 0 < move_momentum m := midNode_pos H.spacing_pos m
  choose! c near zero symbol using H.exists_symbol hi
  -- Multiply the symbol by the cosine on each sphere.
  --> c : ℕ → ℕ → ℂ
  --> near : ∀ m < move_rows i, NearSeries (dataMove.pairAt (move_number i) (move_momentum m)) move_degrees (c m) (move_sphere_error i m)
  --> zero : ∀ m < move_rows i, ∀ l ≥ move_degrees, c m l = 0
  --> symbol : ∀ m < move_rows i, ∀ (l : ℕ), sphereWeight move_spacing m * ((-I) ^ l * c m l).re = move_symbol (move_first i + m) l
  replace near (m hm) := ((near m hm).resize (zero m hm) (move_degrees + 1)).mul_cosine.const_mul
    (z := move_momentum m * -I) (M := move_momentum m) (by simp [abs_of_pos, pos])
  --> near : ∀ m < move_rows i, NearSeries (fun x => ↑(move_momentum m) * -I * (↑x * dataMove.pairAt (move_number i) (move_momentum m) x)) (move_degrees + 1) (fun x => ↑(move_momentum m) * -I * timesCosine (c m) x) (move_momentum m * (move_sphere_error i m + √(∑ l ∈ range move_degrees, if l < move_degrees + 1 then 0 else ‖c m l‖ ^ 2) + brake_rung (move_degrees + 1) * (‖c m (move_degrees + 1 - 1)‖ + ‖c m (move_degrees + 1)‖)))
  refine (((nearSeries_kernelOf H.spacing_pos
    (isSchwartz_nabla _ ((hW.comp_add _).mul (hW.comp_add _).conjugate)).integrable
    (H.norm_nabla_sub_spheres hd (H.low.tube_pair _) (H.steep.tube_pair _)
      (mul_pos two_pos H.low.rate_pos) (mul_pos two_pos H.steep.rate_pos) reach)
    near fun m ω => ?_).round
    (b := fun l => (if l < brake_degrees i then driftWave i d l else 0 : ℝ))
    (e := fun l => ∑ m ∈ range (move_rows i),
      (if l < brake_degrees i then 1e-16 else 1) * |brake_drift_symbol i m l|)
    fun l _ => ?_).resize (fun l _ => by simp; omega) _).of_eq (fun _ _ => rfl) (by grind) ?_
  --> m : ℕ;  ω : Dir
  --> ⊢ nabla (↑Dir.up) (fun x => (dataMove.symbol (x + 2⁻¹ • move_number i • ↑Dir.up) - 1) * (starRingEnd ℂ) (dataMove.symbol (x + -(2⁻¹ • move_number i • ↑Dir.up)) - 1)) (midNode move_spacing m • ↑ω) = ↑(move_momentum m) * -I * (↑⟪↑Dir.up, ↑ω⟫ * dataMove.pairAt (move_number i) (move_momentum m) ⟪↑Dir.up, ↑ω⟫)
  · refine (congrArg _ (dataMove.pairSymbol_eq_pairAt ..)).trans ?_
    --> ⊢ -I * ↑⟪↑Dir.up, midNode move_spacing m • ↑ω⟫ * dataMove.pairAt (move_number i) (midNode move_spacing m) ⟪↑Dir.up, ↑ω⟫ = …
    push_cast [inner_smul_right, move_momentum, sharp_mid_eq]
    --> ⊢ -I * (↑(midNode move_spacing m) * ↑⟪↑Dir.up, ↑ω⟫) * … = ↑(midNode move_spacing m) * -I * (↑⟪↑Dir.up, ↑ω⟫ * dataMove.pairAt (move_number i) (midNode move_spacing m) ⟪↑Dir.up, ↑ω⟫)
    ring
  --> l : ℕ;  x✝ : l < move_degrees + 1
  --> ⊢ ‖↑(if l < brake_degrees i then driftWave i d l else 0) - ↑(∑ m ∈ range (move_rows i), bessel l (d * midNode move_spacing m) * (sphereWeight move_spacing m * ((-I) ^ l * (↑(move_momentum m) * -I * timesCosine (c m) l)).re))‖ ≤ ∑ m ∈ range (move_rows i), (if l < brake_degrees i then 1e-16 else 1) * |brake_drift_symbol i m l|
  · -- The checker neglects the smallest Bessel functions, and all those of high degrees.
    rw [← Complex.ofReal_sub, Complex.norm_real, driftWave, ite_sum_zero, ← sum_sub_distrib]
    --> ⊢ ‖∑ x ∈ range (move_rows i), ((if l < brake_degrees i then sharp_wave l (d * move_momentum x) / √(2 * ↑l + 1) * brake_drift_symbol i x l else 0) - bessel l (d * midNode move_spacing x) * (sphereWeight move_spacing x * ((-I) ^ l * (↑(move_momentum x) * -I * timesCosine (c x) l)).re))‖ ≤ …
    refine norm_sum_le_of_le _ fun m hm => ?_
    --> m : ℕ;  hm : m ∈ range (move_rows i)
    --> ⊢ ‖(if l < brake_degrees i then sharp_wave l (d * move_momentum m) / √(2 * ↑l + 1) * brake_drift_symbol i m l else 0) - bessel l (d * midNode move_spacing m) * (sphereWeight move_spacing m * ((-I) ^ l * (↑(move_momentum m) * -I * timesCosine (c m) l)).re)‖ ≤ …
    rw [show sphereWeight _ _ * _ = brake_drift_symbol i m l by
        simp only [brake_drift_symbol, ← symbol m (mem_range.1 hm), brake_turn, timesCosine]
        --> ⊢ sphereWeight move_spacing m * ((-I) ^ l * (↑(move_momentum m) * -I * (↑(brake_rung (l + 1)) * c m (l + 1) + ↑(brake_rung l) * c m (l - 1)))).re = move_momentum m * (brake_rung (l + 1) * (sphereWeight move_spacing m * ((-I) ^ (l + 1) * c m (l + 1)).re) - brake_rung l * (sphereWeight move_spacing m * ((-I) ^ (l - 1) * c m (l - 1)).re))
        cases l <;> simp [pow_succ] <;> ring,
      ← ite_zero_mul, ← sub_mul]
    --> ⊢ ‖((if l < brake_degrees i then … else 0) - …) * brake_drift_symbol i m l‖ ≤ …
    exact norm_mul_le_of_le (abs_move_bessel_sub_le (mul_pos hd.1 (pos m)) ..) le_rfl
  simp +contextual [sum_ite_of_true, le_of_lt, gaussian, Dir.norm_smul,
    fun m hm => zero m (mem_range.1 hm), -not_lt, -neg_mul, -ite_mul]
  rfl

/-- The partial waves of the current. -/
theorem nearSeries_flux :
    letI k := move_number i
    NearSeries (Charge.profile (fun n => dataMove.flux 0 (d • n)) k) (brake_degrees i)
      (fun l => (k * exp (-k ^ 2) * (tipsWave d k l + driftWave i d l) : ℝ))
      (k * exp (-k ^ 2) * (tipsError d k (brake_degrees i) + brake_drift_error i)) :=
  have pos := H.number_pos i hi
  (((H.nearSeries_tips hd pos _).add (H.nearSeries_drift hd hi)).const_mul
    (Complex.norm_of_nonneg (by positivity)).le).of_eq
    (fun _ _ => by simp only [Charge.profile, dataMove.flux_eq]) (by simp) le_rfl

omit hd in
include ha in
/-- **The partial waves of both sources of a shell**, with any number of degrees. -/
theorem nearSeries (s L : ℕ) :
    NearSeries ((source a s).profile (move_number i)) L (brake_source a s i ·)
      (brake_source_error a s i L) := by
  obtain _ | s := s
  --> ⊢ NearSeries ((source a 0).profile (move_number i)) L (fun x => ↑(brake_source a 0 i x)) (brake_source_error a 0 i L)
  · exact H.charge ha hi L
  --> ⊢ NearSeries ((source a (s + 1)).profile (move_number i)) L (fun x => ↑(brake_source a (s + 1) i x)) (brake_source_error a (s + 1) i L)
  have whole := (H.nearSeries_flux (H.length a ha) hi).add
    ((nearSeries_node (move_number i) (H.numbers i hi).1).const_mul
      (z := (brake_stencil a / shell_volume a : ℝ)) le_rfl)
  refine ((whole.of_eq (b := (brake_current a i ·)) (fun _ _ => rfl) (fun l hl => ?_) le_rfl).resize
    (fun l hl => by simp [brake_current, hl.not_gt]) L).of_eq (fun _ _ => rfl) (fun _ _ => rfl) ?_
  --> l : ℕ;  hl : l < brake_degrees i
  --> ⊢ ↑(move_number i * rexp (-move_number i ^ 2) * (tipsWave (shell_length a) (move_number i) l + driftWave i (shell_length a) l)) + ↑(brake_stencil a / shell_volume a) * ↑(if l = 1 then -√3 * (move_number i * rexp (-move_number i ^ 2)) else 0) = ↑(brake_current a i l)
  · norm_cast; /-> ⊢ (… * … + brake_stencil a / shell_volume a * if l = 1 then … else 0) = brake_current a i l -/ exact (ite_eq_left hl).symm
  --> ⊢ move_number i * rexp (-move_number i ^ 2) * (tipsError (shell_length a) (move_number i) (brake_degrees i) + brake_drift_error i) + ‖↑(brake_stencil a / shell_volume a)‖ * 0 + √(∑ l ∈ range (brake_degrees i), if l < L then 0 else ‖↑(brake_current a i l)‖ ^ 2) ≤ brake_source_error a (s + 1) i L
  · simp only [mul_zero, add_zero, Complex.norm_real, norm_eq_abs, sq_abs]; /-> ⊢ … + √(∑ x ∈ range (brake_degrees i), if x < L then 0 else brake_current a i x ^ 2) ≤ brake_source_error a (s + 1) i L -/ rfl

end HasCurrents

end Brake

end Jellium.Sharp

end

end Jellium.Upper.Sharp.Brake.Wave

section Jellium.Upper.Sharp.Brake.Rows

/-!
# The kernels of the brake's form

`Terms.py` lists the *rows* of the form that bounds the cost of the brake, by their rates and
coefficients. Here they become kernels. Each is a sum of Gaussians times polynomials, both in the
wave number (`symbol_row`) and in space (`isRadial_row`).

All rates are large, so we can take one or two factors `exp (-q²)` off a row, and use them to smooth
its sources. We call such a factor a *haze*.
-/

open MeasureTheory Finset Real Numerics Jellium.Math Jellium.Brake
open scoped Shortcuts

noncomputable section

namespace Jellium.Sharp.Brake

/-- The assertions of `Terms.py`, apart from those on positivity. -/
structure TermChecks : Prop where
  count_pos : 0 < brake_count
  time_pos : ∀ i < brake_count, 0 < brake_time i
  window_pos : 0 < brake_window
  ceiling_pos : 0 < brake_ceiling
  mix_pos : 0 < brake_mix
  young_pos : 0 < brake_young 0 ∧ 0 < brake_young 1 ∧ 0 < brake_young 2
  strength_nonneg : 0 ≤ brake_strength
  origin : brake_origin 2 1 ≤ 0
  fall : 1 ≤ brake_fall
  rates : ∀ t < brake_terms, brake_fall + 3 ≤ brake_rate t

/-- Row `i` of twice the form, after we take `z` hazes off it. -/
def row (i z : ℕ) : Kernel :=
  ∑ t ∈ range brake_terms, heatPoly (brake_rate t - z) (brake_coefficient i t)

theorem brake_peak_eq : brake_peak = heatPeak := by
  ext; simp only [brake_peak, one_div]; /-> x✝ : ℝ  ⊢ (sharp_bell_mass (4 * x✝)⁻¹)⁻¹ = heatPeak x✝ -/ rfl

/-- The terms are numbered by two heat kernels and a kind. -/
theorem sum_terms {M : Type} [AddCommMonoid M] (f : ℝ → (ℕ → ℕ → ℝ) → M) :
    ∑ t ∈ range brake_terms, f (brake_rate t) (brake_coefficient · t) =
      ∑ i ∈ range brake_count, ∑ j ∈ range brake_count, ∑ k ∈ range 7,
        f (brake_kind_rate k (brake_time i) (brake_time j)) (brake_kind_coefficient · k i j) := by
  have key (m n) (F : ℕ → ℕ → M) :
      ∑ t ∈ range (m * n), F (t / n) (t % n) = ∑ a ∈ range m, ∑ b ∈ range n, F a b := by
    simp only [sum_range, ← Fintype.sum_prod_type', ← finProdFinEquiv.symm.sum_comp]; /-> ⊢ ∑ i, F (↑i / n) (↑i % n) = ∑ i, F ↑(finProdFinEquiv.symm i).1 ↑(finProdFinEquiv.symm i).2 -/ rfl
  rw [← key, ← key]; /-> ⊢ … = ∑ t ∈ range (brake_count * brake_count * 7), f (brake_kind_rate (t % 7) (brake_time (t / 7 / brake_count)) (brake_time (t / 7 % brake_count))) fun x => brake_kind_coefficient x (t % 7) (t / 7 / brake_count) (t / 7 % brake_count) -/ rfl

namespace TermChecks

variable (H : TermChecks) (i : ℕ) {z t : ℕ} (hz : z ≤ 2)
include H hz

theorem rate_pos (ht : t ∈ range brake_terms) : 0 < brake_rate t - z := by
  rify at hz; /-> hz : ↑z ≤ 2 -/ linarith [H.fall, H.rates t (mem_range.1 ht)]

/-- The checker has the transform of each row. -/
theorem symbol_row (q : Space) : symbol q (row i z) = brake_symbol i z (‖q‖ ^ 2) := by
  rw [row, map_sum, brake_symbol, Complex.ofReal_sum]
  --> ⊢ ∑ x ∈ range brake_terms, (symbol q) (heatPoly (brake_rate x - ↑z) (brake_coefficient i x)) = ∑ i_1 ∈ range brake_terms, ↑(∑ p ∈ range 3, brake_coefficient i i_1 p * ((‖q‖ ^ 2) ^ p * rexp (-(brake_rate i_1 - ↑z) * ‖q‖ ^ 2)))
  exact sum_congr rfl fun t ht => symbol_heatPoly (H.rate_pos hz ht) _ q

/-- The checker has each row in space, with its derivatives by the squared distance. -/
theorem isRadial_row :
    IsRadial (row i z) fun n s => ∑ t ∈ range brake_terms, ∑ p ∈ range 3,
      brake_amplitude i z n t p * (s ^ p * exp (-brake_decay z t * s)) := by
  simp only [brake_amplitude, brake_decay, one_div, brake_peak_eq]
  exact .sum fun t ht => isRadial_heatPoly (H.rate_pos hz ht) _

end TermChecks

/-- Putting the hazes back. -/
theorem brake_symbol_eq (i z : ℕ) (s : ℝ) :
    brake_symbol i 0 s = exp (-s) ^ z * brake_symbol i z s := by
  simp only [brake_symbol, mul_sum, mul_left_comm (exp _ ^ z)]
  --> ⊢ ∑ t ∈ range brake_terms, ∑ p ∈ range 3, brake_coefficient i t p * (s ^ p * rexp (-(brake_rate t - ↑0) * s)) = ∑ x ∈ range brake_terms, ∑ x_1 ∈ range 3, brake_coefficient i x x_1 * (s ^ x_1 * (rexp (-s) ^ z * rexp (-(brake_rate x - ↑z) * s)))
  simp only [← exp_nat_mul, ← exp_add, Nat.cast_zero]
  --> ⊢ ∑ x ∈ range brake_terms, ∑ x_1 ∈ range 3, brake_coefficient i x x_1 * (s ^ x_1 * rexp (-(brake_rate x - 0) * s)) = ∑ x ∈ range brake_terms, ∑ x_1 ∈ range 3, brake_coefficient i x x_1 * (s ^ x_1 * rexp (↑z * -s + -(brake_rate x - ↑z) * s))
  congr! 5; /-> a✝¹ : x✝¹ ∈ range brake_terms;  a✝ : x✝ ∈ range 3  ⊢ -(brake_rate x✝¹ - 0) * s = ↑z * -s + -(brake_rate x✝¹ - ↑z) * s -/ ring

end Jellium.Sharp.Brake

end

end Jellium.Upper.Sharp.Brake.Rows

section Jellium.Upper.Sharp.Brake.Weight

/-!
# The weights of the brake's form

At each wave number, the form adds a symmetric 2 × 2 matrix to the Coulomb potential, which acts on
a charge and its current. We measure its entries in units of that potential, and call them
*weights*. The brake's matrix alone can't be positive, since it is to lower the energy. But its
negative part is small, and the Coulomb energy makes up for it.

## Main statements

* `TermChecks.tube_weight`: the weights have Gaussian envelopes, also at complex wave vectors.
* `WeightChecks.form_nonneg`: the sum of the two matrices is positive.
-/

open Finset Real Numerics Jellium.Math
open scoped Shortcuts

namespace Jellium.Sharp.Brake

/-- All the assertions of `Terms.py`. -/
structure WeightChecks : Prop extends TermChecks where
  fee : brake_gain * brake_density ≤ 1 + brake_gain * brake_ceiling / 2
  cells : ∀ n < brake_cells, brake_need (brake_cell n) ≤
    1 + brake_strength / (4 * π) * ∑ t ∈ range brake_terms, ∑ p ∈ range 3,
      brake_least (brake_coefficient 3 t p) (p + 1) (brake_rate t) (brake_cell n)
        (brake_cell (n + 1))
  beyond : brake_need (brake_cell brake_cells) + brake_weight_beyond (brake_cell brake_cells) ≤ 1

variable {κ s k : ℝ} {n : ℕ}

/-- An entire function of the squared length is bounded in a tube, if it is bounded at the squares
of the complex vectors there. -/
theorem tube_of_square {g : ℂ → ℂ} {β : ℝ → ℝ} (hκ : 0 < κ) (hg : Differentiable ℂ g)
    (le : ∀ {t x y}, IsSquareOf t x y → y ^ 2 ≤ κ ^ 2 → ‖g t‖ ≤ β x) :
    Tube κ (β ‖·‖) fun q => g (‖q‖ ^ 2 : ℝ) := by
  refine ⟨hg.continuous.measurable.comp (by fun_prop), fun q ω =>
    .of_entire (g := fun z => g (∑ i, (q i + z * ω.1 i) ^ 2)) hκ (by fun_prop)
      (fun t => congrArg g (by simp [EuclideanSpace.real_norm_sq_eq]))
      fun z hz => le (y := ‖z.im • ω.1‖) ?_ (by grw [Dir.norm_smul, hz.le])⟩
  --> q : Space;  ω : Dir;  z : ℂ;  hz : |z.im| < κ
  --> ⊢ IsSquareOf (∑ i, (↑(q.ofLp i) + z * ↑((↑ω).ofLp i)) ^ 2) ‖q + z.re • ↑ω‖ ‖z.im • ↑ω‖
  convert IsSquareOf.vector (q + z.re • ω) (z.im • ω) using 3
  --> x✝ : Fin 3;  a✝ : x✝ ∈ univ
  --> ⊢ ↑(q.ofLp x✝) + z * ↑((↑ω).ofLp x✝) = ↑((q + z.re • ↑ω).ofLp x✝) + ↑((z.im • ↑ω).ofLp x✝) * Complex.I
  apply Complex.ext <;> simp

@[fun_prop]
theorem continuous_brake_weight (i : ℕ) : Continuous (brake_weight i) := by
  unfold brake_weight brake_symbol; /-> ⊢ Continuous fun k => k ^ 2 / (4 * π) * (brake_strength * ∑ t ∈ range brake_terms, ∑ p ∈ range 3, brake_coefficient i t p * ((k ^ 2) ^ p * rexp (-(brake_rate t - ↑(i % 3)) * k ^ 2))) -/ fun_prop

theorem brake_weight_abs (i : ℕ) (k : ℝ) : brake_weight i |k| = brake_weight i k := by
  simp only [brake_weight, sq_abs]

namespace TermChecks

variable (H : TermChecks)
include H

theorem height_nonneg (κ : ℝ) : 0 ≤ brake_height κ := mul_nonneg H.strength_nonneg (by positivity)

/-- The Gaussian envelope of a row in any tube, with or without one more power of `q²`. -/
theorem tube_symbol (hκ : 0 < κ) (i : ℕ) (hn : n ≤ 1) :
    Tube κ (brake_height κ * gaussian brake_fall ·) fun q =>
      ((‖q‖ ^ 2) ^ n * (brake_strength * brake_symbol i (i % 3) (‖q‖ ^ 2)) : ℝ) := by
  have haze : i % 3 ≤ 2 := by omega
  generalize i % 3 = h at haze
  --> h : ℕ;  haze : h ≤ 2
  --> ⊢ Tube κ … fun q => ↑((‖q‖ ^ 2) ^ n * (brake_strength * brake_symbol i h (‖q‖ ^ 2)))
  convert! tube_of_square (β := fun x => brake_height κ * exp (-brake_fall * x ^ 2))
    (g := fun z => brake_strength * ∑ t ∈ range brake_terms, ∑ p ∈ range 3,
      brake_coefficient i t p * (z ^ (p + n) * .exp ((-(brake_rate t - h) : ℝ) * z))) hκ
    (by fun_prop) fun {z x y} hz hy => ?_ using 2
  --> x✝ : Space
  --> ⊢ ↑((‖x✝‖ ^ 2) ^ n * (brake_strength * brake_symbol i h (‖x✝‖ ^ 2))) = ↑brake_strength * ∑ t ∈ range brake_terms, ∑ p ∈ range 3, ↑(brake_coefficient i t p) * (↑(‖x✝‖ ^ 2) ^ (p + n) * Complex.exp (↑(-(brake_rate t - ↑h)) * ↑(‖x✝‖ ^ 2)))
  · push_cast [brake_symbol, mul_sum]
    --> ⊢ ∑ x ∈ range brake_terms, ∑ x_1 ∈ range 3, (↑‖x✝‖ ^ 2) ^ n * (↑brake_strength * (↑(brake_coefficient i x x_1) * ((↑‖x✝‖ ^ 2) ^ x_1 * Complex.exp (-(↑(brake_rate x) - ↑h) * ↑‖x✝‖ ^ 2)))) = ∑ x ∈ range brake_terms, ∑ i_1 ∈ range 3, ↑brake_strength * (↑(brake_coefficient i x i_1) * ((↑‖x✝‖ ^ 2) ^ (i_1 + n) * Complex.exp (-(↑(brake_rate x) - ↑h) * ↑‖x✝‖ ^ 2)))
    congr! 2; /-> a✝¹ : x✝¹ ∈ range brake_terms;  a✝ : x✝ ∈ range 3  ⊢ (↑‖x✝²‖ ^ 2) ^ n * (↑brake_strength * (↑(brake_coefficient i x✝¹ x✝) * ((↑‖x✝²‖ ^ 2) ^ x✝ * Complex.exp (-(↑(brake_rate x✝¹) - ↑h) * ↑‖x✝²‖ ^ 2)))) = ↑brake_strength * (↑(brake_coefficient i x✝¹ x✝) * ((↑‖x✝²‖ ^ 2) ^ (x✝ + n) * Complex.exp (-(↑(brake_rate x✝¹) - ↑h) * ↑‖x✝²‖ ^ 2))) -/ ring
  --> z : ℂ;  x y : ℝ;  hz : IsSquareOf z x y;  hy : y ^ 2 ≤ κ ^ 2
  --> ⊢ ‖↑brake_strength * ∑ t ∈ range brake_terms, ∑ p ∈ range 3, ↑(brake_coefficient i t p) * (z ^ (p + n) * Complex.exp (↑(-(brake_rate t - ↑h)) * z))‖ ≤ brake_height κ * rexp (-brake_fall * x ^ 2)
  have last : brake_coefficient i = brake_coefficient (min i 3) := by
    ext; /-> ⊢ brake_coefficient i x✝¹ x✝ = brake_coefficient (min i 3) x✝¹ x✝ -/ obtain _ | _ | _ | i := i <;> simp [brake_coefficient, brake_kind_coefficient]
  simp only [last, brake_height, mul_assoc, sum_mul, ← exp_add]
  --> ⊢ ‖↑brake_strength * ∑ x ∈ range brake_terms, ∑ x_1 ∈ range 3, ↑(brake_coefficient (min i 3) x x_1) * (z ^ (x_1 + n) * Complex.exp (↑(-(brake_rate x - ↑h)) * z))‖ ≤ brake_strength * ∑ x_1 ∈ range 4, ∑ x_2 ∈ range brake_terms, ∑ x_3 ∈ range 3, |brake_coefficient x_1 x_2 x_3| * (6 * rexp ((brake_rate x_2 + 1) * κ ^ 2 + -brake_fall * x ^ 2))
  refine norm_mul_le_of_le (Complex.norm_of_nonneg H.strength_nonneg).le
    (le_trans ?_ (single_le_sum (a := min i 3) (fun _ _ => by positivity) (by simp)))
  --> ⊢ ‖…‖ ≤ ∑ x_1 ∈ range brake_terms, ∑ x_2 ∈ range 3, |brake_coefficient (min i 3) x_1 x_2| * (6 * rexp ((brake_rate x_1 + 1) * κ ^ 2 + -brake_fall * x ^ 2))
  refine norm_sum_le_of_le _ fun t ht =>
    norm_sum_le_of_le _ fun p hp => norm_mul_le_of_le (Complex.norm_real _).le ?_
  -- One unit of each rate pays for the powers, and two for the hazes.
  --> t : ℕ;  ht : t ∈ range brake_terms;  p : ℕ;  hp : p ∈ range 3
  --> ⊢ ‖z ^ (p + n) * Complex.exp (↑(-(brake_rate t - ↑h)) * z)‖ ≤ 6 * rexp ((brake_rate t + 1) * κ ^ 2 + -brake_fall * x ^ 2)
  have power : ‖z‖ ^ (p + n) ≤ 6 * exp ‖z‖ := by
    grw [(div_le_iff₀' (by positivity)).1 (pow_div_factorial_le_exp _ (norm_nonneg z) _),
      show p + n ≤ 3 by grind]
    --> ⊢ ↑(Nat.factorial 3) * rexp ‖z‖ ≤ 6 * rexp ‖z‖
    rfl
  grw [norm_mul, norm_pow, power, Complex.norm_exp, Complex.re_ofReal_mul, hz.1, hz.2, mul_assoc,
    ← exp_add]
  --> ⊢ 6 * rexp (x ^ 2 + y ^ 2 + -(brake_rate t - ↑h) * (x ^ 2 - y ^ 2)) ≤ …
  have rate := H.rates t (mem_range.1 ht)
  --> rate : brake_fall + 3 ≤ brake_rate t
  rify at haze
  --> haze : ↑h ≤ 2
  gcongr 6 * exp ?_
  --> ⊢ x ^ 2 + y ^ 2 + -(brake_rate t - ↑h) * (x ^ 2 - y ^ 2) ≤ (brake_rate t + 1) * κ ^ 2 + -brake_fall * x ^ 2
  nlinarith [H.fall, sq_nonneg x, sq_nonneg y, h.cast_nonneg (α := ℝ)]

/-- Each weight has a Gaussian envelope in any tube. -/
theorem tube_weight (hκ : 0 < κ) (i : ℕ) :
    Tube κ (brake_height κ * gaussian brake_fall ·) (brake_weight i ‖·‖) := by
  convert (Tube.const (c := ((4 * π)⁻¹ : ℝ)) (M := 1) hκ ?_).mul (H.tube_symbol hκ i le_rfl) using 2
  --> x✝ : Space  ⊢ brake_height κ * gaussian brake_fall x✝ = 1 * (brake_height κ * gaussian brake_fall x✝)
  · rw [one_mul]
  --> x✝ : Space
  --> ⊢ ↑(brake_weight i ‖x✝‖) = ↑(4 * π)⁻¹ * ↑((‖x✝‖ ^ 2) ^ 1 * (brake_strength * brake_symbol i (i % 3) (‖x✝‖ ^ 2)))
  · rw [← Complex.ofReal_mul, brake_weight]; /-> ⊢ ↑(‖x✝‖ ^ 2 / (4 * π) * …) = ↑((4 * π)⁻¹ * ((‖x✝‖ ^ 2) ^ 1 * (brake_strength * brake_symbol i (i % 3) (‖x✝‖ ^ 2)))) -/ ring_nf
  --> ⊢ ‖↑(4 * π)⁻¹‖ ≤ 1
  · grw [Complex.norm_of_nonneg (by positivity), ← two_le_pi]; /-> ⊢ (4 * 2)⁻¹ ≤ 1 -/ norm_num

/-- As a function of the wave number, each weight is bounded in any strip. -/
theorem strip_weight (hκ : 0 < κ) (i : ℕ) :
    Strip κ (fun _ => brake_height κ) (brake_weight i ·) := by
  simpa only [Dir.norm_smul, brake_weight_abs] using ((H.tube_weight hκ i).mono fun q =>
    mul_le_of_le_one_right (H.height_nonneg κ)
      (gaussian_le_one (zero_le_one.trans H.fall) q)).ray .up

/-- The weights are negligible at high wave numbers. -/
theorem abs_weight_le (i : ℕ) (hk : s ≤ k ^ 2) : |brake_weight i k| ≤ brake_weight_beyond s := by
  have key := (H.tube_weight (κ := 0.1) (by norm_num) i).norm_le (k • Dir.up)
  --> key : ‖↑(brake_weight i ‖k • ↑Dir.up‖)‖ ≤ brake_height 0.1 * gaussian brake_fall (k • ↑Dir.up)
  rw [gaussian, Dir.norm_smul, brake_weight_abs, sq_abs, Complex.norm_real] at key
  --> key : ‖brake_weight i k‖ ≤ brake_height 0.1 * rexp (-brake_fall * k ^ 2)
  exact key.trans
    (mul_le_mul_of_nonneg_left (exp_le_exp.2 (by nlinarith [H.fall])) (H.height_nonneg _))

/-- For the density `x` and the current `y`, at the squared wave number `s`, the form involves the
current only through a multiple `v` of the defect's imaginary part. -/
theorem exists_defect (s x y : ℝ) : ∃ v,
    letI G := exp (-brake_window * s)
    brake_symbol 0 0 s * x ^ 2 + 2 * brake_symbol 1 0 s * x * y + brake_symbol 2 0 s * y ^ 2 =
      brake_symbol 3 0 s * x ^ 2 + 2 * G * x * v + s *
        (brake_mix ^ 2 * (brake_fee 0 + brake_fee 1 * G ^ 2 + brake_fee 2 * G ^ 4)) * v ^ 2 := by
  have ⟨count, mix⟩ := And.intro H.count_pos H.mix_pos
  --> count : 0 < brake_count;  mix : 0 < brake_mix
  let U (w) := ∑ i ∈ range brake_count, brake_share w i * exp (-brake_time i * s)
  refine ⟨U 1 * x / brake_mix + U 0 * y, ?_⟩
  --> ⊢ … = brake_symbol 3 0 s * x ^ 2 + 2 * rexp (-brake_window * s) * x * (U 1 * x / brake_mix + U 0 * y) + … * (U 1 * x / brake_mix + U 0 * y) ^ 2
  have single (w) : U w = U w * ∑ _ ∈ range brake_count, (1 / brake_count : ℝ) := by
    simp [count.ne']
  --> single : ∀ (w : ℕ), U w = U w * ∑ x ∈ range brake_count, 1 / ↑brake_count
  rw [show (U 1 * x / brake_mix + U 0 * y) ^ 2 =
      U 1 * U 1 * (x / brake_mix) ^ 2 + U 1 * U 0 * (2 * x * y / brake_mix) + U 0 * U 0 * y ^ 2 by
    ring]
  --> ⊢ … = … + … * (U 1 * U 1 * (x / brake_mix) ^ 2 + U 1 * U 0 * (2 * x * y / brake_mix) + U 0 * U 0 * y ^ 2)
  nth_rw 1 [single 0, single 1]
  --> ⊢ … = brake_symbol 3 0 s * x ^ 2 + 2 * rexp (-brake_window * s) * x * ((U 1 * ∑ x ∈ range brake_count, 1 / ↑brake_count) * x / brake_mix + (U 0 * ∑ x ∈ range brake_count, 1 / ↑brake_count) * y) + …
  simp only [U, sum_mul_sum, brake_symbol,
    fun i => sum_terms fun r c => ∑ p ∈ range 3, c i p * (s ^ p * exp (-(r - (0 : ℕ)) * s))]
  simp only [sum_mul (range brake_count), mul_sum (range brake_count), sum_div,
    ← sum_add_distrib (s := range brake_count)]
  congr! 2
  --> x✝¹ : ℕ;  a✝¹ : x✝¹ ∈ range brake_count;  x✝ : ℕ;  a✝ : x✝ ∈ range brake_count  ⊢ (long)
  have high (n) : brake_fee (n + 3) = 0 := by simp [brake_fee]
  simp [sum_range_succ, brake_kind_coefficient, brake_kind_rate, high, two_mul, add_mul, exp_add]
  field

end TermChecks

namespace WeightChecks

variable (H : WeightChecks)
include H

/-! ### Positivity -/

/-- The weight of the defect is least for long waves. -/
theorem fee_mem {G : ℝ} (h : G ^ 2 ≤ 1) :
    brake_fee 0 + brake_fee 1 + brake_fee 2 ∈
      Set.Ioc 0 (brake_fee 0 + brake_fee 1 * G ^ 2 + brake_fee 2 * G ^ 4) := by
  have ⟨_, _, _, _⟩ := And.intro H.mix_pos H.young_pos
  --> left✝² : 0 < brake_mix;  left✝¹ : 0 < brake_young 0;  left✝ : 0 < brake_young 1
  --> right✝ : 0 < brake_young 2
  have gain : 0 < brake_gain := by unfold brake_gain; /-> ⊢ 0 < brake_young 0 + brake_young 1 * (brake_ceiling / 2) ^ 2 + 3 * (brake_mix / 2) * brake_young 2 -/ positivity
  have e (G : ℝ) : brake_fee 0 + brake_fee 1 * G ^ 2 + brake_fee 2 * G ^ 4 =
      brake_gain ^ 2 / (4 * brake_young 1) +
        (1 + brake_gain * brake_ceiling / 2 - brake_gain * brake_density * G ^ 2) ^ 2 /
          (4 * brake_young 0) := by
    simp [brake_fee]; /-> ⊢ (1 + brake_gain * brake_ceiling / 2) ^ 2 / (4 * brake_young 0) + … + -(2 * (1 + brake_gain * brake_ceiling / 2) * (brake_gain * brake_density)) / (4 * brake_young 0) * G ^ 2 + (brake_gain * brake_density) ^ 2 / (4 * brake_young 0) * G ^ 4 = brake_gain ^ 2 / (4 * brake_young 1) + … -/ ring
  rw [e, ← (e 1).symm.trans (c := brake_fee 0 + brake_fee 1 + brake_fee 2) (by ring), one_pow]
  --> ⊢ brake_gain ^ 2 / (4 * brake_young 1) + (1 + brake_gain * brake_ceiling / 2 - brake_gain * brake_density * 1) ^ 2 / (4 * brake_young 0) ∈ Set.Ioc 0 (brake_gain ^ 2 / (4 * brake_young 1) + (1 + brake_gain * brake_ceiling / 2 - brake_gain * brake_density * G ^ 2) ^ 2 / (4 * brake_young 0))
  refine ⟨by positivity, ?_⟩
  --> ⊢ brake_gain ^ 2 / (4 * brake_young 1) + (1 + brake_gain * brake_ceiling / 2 - brake_gain * brake_density * 1) ^ 2 / (4 * brake_young 0) ≤ brake_gain ^ 2 / (4 * brake_young 1) + (1 + brake_gain * brake_ceiling / 2 - brake_gain * brake_density * G ^ 2) ^ 2 / (4 * brake_young 0)
  gcongr
  --> ⊢ 0 ≤ 1 + brake_gain * brake_ceiling / 2 - brake_gain * brake_density * 1
  exacts [by linarith [H.fee], by unfold brake_density; /-> ⊢ 0 ≤ brake_gain * (1 / (3 * π ^ 2)) -/ positivity]

/-- At every wave number, the Coulomb potential and row 3 suffice to complete the square. -/
theorem need_le (k : ℝ) : brake_need (k ^ 2) ≤ 1 + brake_weight 3 k := by
  have ⟨_, _⟩ := And.intro H.strength_nonneg (H.fee_mem (G := 0) (by simp)).1
  --> left✝ : 0 ≤ brake_strength;  right✝ : 0 < brake_fee 0 + brake_fee 1 + brake_fee 2
  have falls {s} (h : s ≤ k ^ 2) : brake_need (k ^ 2) ≤ brake_need s := by
    unfold brake_need; gcongr _ * exp ?_ ^ 2 / _; /-> ⊢ -brake_window * k ^ 2 ≤ -brake_window * s -/ nlinarith [H.window_pos]
  -- A wave number at which this fails lies beyond each cell in turn, and so beyond the last.
  by_contra! large
  --> large : 1 + brake_weight 3 k < brake_need (k ^ 2)  ⊢ False
  suffices ∀ n ≤ brake_cells, brake_cell n ≤ k ^ 2 by
    --> this : ∀ n ≤ brake_cells, brake_cell n ≤ k ^ 2
    linarith [falls (this _ le_rfl), H.beyond, abs_le.1 (H.abs_weight_le 3 (this _ le_rfl))]
  intro n hn
  --> n : ℕ;  hn : n ≤ brake_cells
  induction n with | zero => simp [brake_cell, sq_nonneg] | succ n ih => ?_
  --> ih : n ≤ brake_cells → brake_cell n ≤ k ^ 2;  hn : n + 1 ≤ brake_cells  ⊢ brake_cell (n + 1) ≤ k ^ 2
  refine le_of_not_ge fun high => large.not_ge ?_
  --> high : k ^ 2 ≤ brake_cell (n + 1)  ⊢ brake_need (k ^ 2) ≤ 1 + brake_weight 3 k
  have low := ih (by omega)
  --> low : brake_cell n ≤ k ^ 2
  grw [falls low, H.cells n hn, brake_weight, div_mul_comm (k ^ 2), mul_div_right_comm, mul_assoc]
  --> ⊢ 1 + brake_strength / (4 * π) * ∑ t ∈ range brake_terms, ∑ p ∈ range 3, brake_least (brake_coefficient 3 t p) (p + 1) (brake_rate t) (brake_cell n) (brake_cell (n + 1)) ≤ 1 + brake_strength / (4 * π) * (brake_symbol 3 (3 % 3) (k ^ 2) * k ^ 2)
  simp only [brake_symbol, sum_mul, Nat.mod_self, Nat.cast_zero, sub_zero]
  --> ⊢ … ≤ 1 + brake_strength / (4 * π) * ∑ x ∈ range brake_terms, ∑ i ∈ range 3, brake_coefficient 3 x i * ((k ^ 2) ^ i * rexp (-brake_rate x * k ^ 2)) * k ^ 2
  gcongr with t ht p
  --> t : ℕ;  ht : t ∈ range brake_terms;  p : ℕ;  a✝ : p ∈ range 3
  --> ⊢ … ≤ brake_coefficient 3 t p * ((k ^ 2) ^ p * rexp (-brake_rate t * k ^ 2)) * k ^ 2
  have rate : -brake_rate t ≤ 0 := by linarith [H.fall, H.rates t (mem_range.1 ht)]
  have pos (n) : 0 ≤ brake_cell n := by unfold brake_cell; /-> ⊢ 0 ≤ (2.5 * ↑n / ↑brake_cells) ^ 4 -/ positivity
  -- Within a cell, each power rises and each exponential falls.
  have between {x y u v : ℝ} (h : 0 ≤ x) (xy : x ≤ y) (uv : u ≤ v) :
      x ^ (p + 1) * exp (-brake_rate t * v) ≤ y ^ (p + 1) * exp (-brake_rate t * u) := by
    grw [mul_le_mul_of_nonpos_left uv rate, xy]
  rw [mul_assoc, mul_right_comm, ← pow_succ]
  --> ⊢ … ≤ brake_coefficient 3 t p * ((k ^ 2) ^ (p + 1) * rexp (-brake_rate t * k ^ 2))
  obtain sign | sign := le_total 0 (brake_coefficient 3 t p)
  --> sign : 0 ≤ brake_coefficient 3 t p
  exacts [min_le_of_left_le (mul_le_mul_of_nonneg_left (between (pos n) low high) sign),
    min_le_of_right_le (mul_le_mul_of_nonpos_left (between (sq_nonneg k) high low) sign)]

/-- **Together with the Coulomb potential, the form is positive.** -/
theorem form_nonneg (k x y : ℝ) : 0 ≤
    (1 + brake_weight 0 k) * x ^ 2 + 2 * brake_weight 1 k * x * y + brake_weight 2 k * y ^ 2 := by
  obtain ⟨y, rfl⟩ : ∃ z, y = exp (-k ^ 2) * z := ⟨y / exp (-k ^ 2), by field⟩
  --> ⊢ 0 ≤ (1 + brake_weight 0 k) * x ^ 2 + 2 * brake_weight 1 k * x * (rexp (-k ^ 2) * y) + brake_weight 2 k * (rexp (-k ^ 2) * y) ^ 2
  obtain ⟨v, e⟩ := H.exists_defect (k ^ 2) x y
  --> v : ℝ
  --> e : brake_symbol 0 0 (k ^ 2) * x ^ 2 + 2 * brake_symbol 1 0 (k ^ 2) * x * y + brake_symbol 2 0 (k ^ 2) * y ^ 2 = brake_symbol 3 0 (k ^ 2) * x ^ 2 + 2 * rexp (-brake_window * k ^ 2) * x * v + k ^ 2 * (brake_mix ^ 2 * (brake_fee 0 + brake_fee 1 * rexp (-brake_window * k ^ 2) ^ 2 + brake_fee 2 * rexp (-brake_window * k ^ 2) ^ 4)) * v ^ 2
  have ⟨_, _, _⟩ := And.intro H.window_pos (And.intro H.mix_pos H.strength_nonneg)
  --> left✝¹ : 0 < brake_window;  left✝ : 0 < brake_mix;  right✝ : 0 ≤ brake_strength
  obtain ⟨pos, fee⟩ :=
    H.fee_mem (pow_le_one₀ (exp_nonneg (-brake_window * k ^ 2)) (exp_le_one_iff.2 (by nlinarith)))
  --> pos : 0 < brake_fee 0 + brake_fee 1 + brake_fee 2
  --> fee : brake_fee 0 + brake_fee 1 + brake_fee 2 ≤ brake_fee 0 + brake_fee 1 * rexp (-brake_window * k ^ 2) ^ 2 + brake_fee 2 * rexp (-brake_window * k ^ 2) ^ 4
  have need := H.need_le k
  --> need : brake_need (k ^ 2) ≤ 1 + brake_weight 3 k
  rw [brake_symbol_eq 1 1, brake_symbol_eq 2 2] at e
  --> e : brake_symbol 0 0 (k ^ 2) * x ^ 2 + 2 * (rexp (-k ^ 2) ^ 1 * brake_symbol 1 1 (k ^ 2)) * x * y + rexp (-k ^ 2) ^ 2 * brake_symbol 2 2 (k ^ 2) * y ^ 2 = …
  simp only [brake_weight, brake_need] at need ⊢
  --> need : brake_strength / (4 * π) * rexp (-brake_window * k ^ 2) ^ 2 / (brake_mix ^ 2 * (brake_fee 0 + brake_fee 1 + brake_fee 2)) ≤ 1 + k ^ 2 / (4 * π) * (brake_strength * brake_symbol 3 (3 % 3) (k ^ 2))
  --> ⊢ 0 ≤ (1 + k ^ 2 / (4 * π) * (brake_strength * brake_symbol 0 (0 % 3) (k ^ 2))) * x ^ 2 + 2 * (k ^ 2 / (4 * π) * (brake_strength * brake_symbol 1 (1 % 3) (k ^ 2))) * x * (rexp (-k ^ 2) * y) + k ^ 2 / (4 * π) * (brake_strength * brake_symbol 2 (2 % 3) (k ^ 2)) * (rexp (-k ^ 2) * y) ^ 2
  generalize brake_fee 0 + brake_fee 1 + brake_fee 2 = φ, exp (-brake_window * k ^ 2) = G at *
  -- Complete the square in the defect.
  --> φ G : ℝ
  --> e : … = brake_symbol 3 0 (k ^ 2) * x ^ 2 + 2 * G * x * v + k ^ 2 * (brake_mix ^ 2 * (brake_fee 0 + brake_fee 1 * G ^ 2 + brake_fee 2 * G ^ 4)) * v ^ 2
  --> pos : 0 < φ;  fee : φ ≤ brake_fee 0 + brake_fee 1 * G ^ 2 + brake_fee 2 * G ^ 4
  --> need : brake_strength / (4 * π) * G ^ 2 / (brake_mix ^ 2 * φ) ≤ …
  linear_combination (norm := exact le_of_eq (by field)) x ^ 2 * need +
    brake_strength / (4 * π) * ((k ^ 2 * brake_mix * v) ^ 2 * fee - k ^ 2 * e +
      sq_nonneg (G * x / brake_mix + φ * k ^ 2 * brake_mix * v) / φ)

end WeightChecks

end Jellium.Sharp.Brake

end Jellium.Upper.Sharp.Brake.Weight

section Jellium.Upper.Sharp.Brake.Metric

/-!
# The Coulomb energy and the brake, as one form

The sources of a shell are its charge and its current. The matrix `brake_metric` is the sum of the
brake's weights and the Coulomb potential, which acts only on the charges. It is positive
(`HasForm.isForm`), so the rest of the proof can treat it as it would the Coulomb energy alone. Its
energies are the sums of the two parts (`formShells_metric` and `formPoints_metric`).
-/

open Finset Numerics Jellium.Math Jellium.Kick Jellium.Dipoles
open scoped Shortcuts

namespace Jellium.Sharp.Brake

/-- All that the checker verifies about the sources and their weights. -/
structure HasForm : Prop extends HasCurrents, WeightChecks

theorem TermChecks.isBdd_weight (H : TermChecks) (r : ℕ) : IsBdd (brake_weight r ·) :=
  ⟨by fun_prop, _, (H.strip_weight one_pos r).norm_le⟩

namespace HasForm

variable (H : HasForm) {Γ : Dipole → Dipole → ℂ}
include H

/-- The sources and the matrix of the certificate satisfy the assumptions of `Forms.lean`. -/
theorem isForm : IsForm source brake_metric where
  charge a i := ⟨_, _, isCharge_source a i H.toHasEnvelopes⟩
  real _ _ _ _ := conj_source ..
  weight r := by
    --> ⊢ IsBdd fun x => ↑(brake_metric r x)
    simpa only [brake_metric, Complex.ofReal_add] using (IsBdd.const _).add (H.isBdd_weight r)
  metric k := by simpa [IsMetric, brake_metric] using H.form_nonneg k

variable (h : IsCorrelation Γ)
include h

/-- Only row 0 contains the Coulomb potential. -/
theorem coupling_metric {σ : Charge} (hσ : σ.Bdd) (r a i : ℕ) (d d' : ℝ) :
    coupling (weighedBy (brake_metric r) (source a i)) σ (onShells Γ d d') =
      (if r = 0 then 1 else 0 : ℕ) * coupling (source a i) σ (onShells Γ d d') +
        coupling (weighedBy (brake_weight r) (source a i)) σ (onShells Γ d d') := by
  have bdd := H.isForm.bdd a i
  --> bdd : (source a i).Bdd
  rw [← mul_coupling,
    ← add_coupling (.mul (.const _) bdd) (bdd_weighedBy (H.isBdd_weight r) bdd) hσ (h.shells ..)]
  --> ⊢ … = coupling (fun n q => ↑(if r = 0 then 1 else 0) * source a i n q + weighedBy (brake_weight r) (source a i) n q) σ (onShells Γ d d')
  simp only [coupling, weighedBy, brake_metric, Complex.ofReal_add, Complex.ofReal_natCast, add_mul]

/-- The energy of two shells is their Coulomb energy plus that of the brake's form. -/
theorem formPair_metric (a b : ℕ) :
    formPair source brake_metric Γ a b = dataMove.pairEnergy Γ (shell_length a) (shell_length b) +
      formPair source brake_weight Γ a b := by
  simp only [formPair, H.coupling_metric h (H.isForm.bdd ..)]
  simp [sum_range_succ, Move.pairEnergy, add_assoc]

theorem formShells_metric :
    formShells source brake_metric Γ =
      dataMove.shellEnergy Γ + formShells source brake_weight Γ := by
  simp only [formShells, H.formPair_metric h, mul_add, sum_add_distrib]; rfl

theorem formPoints_metric :
    formPoints source brake_metric Γ =
      overShells (dataMove.pointEnergy Γ) + formPoints source brake_weight Γ := by
  simp only [formPoints, H.coupling_metric h (σ := fun _ _ => 1) (.const 1)]
  simp [sum_range_succ, Move.pointEnergy, overShells, mul_add, sum_add_distrib]

end HasForm

end Jellium.Sharp.Brake

end Jellium.Upper.Sharp.Brake.Metric

section Jellium.Upper.Sharp.Sea.Harmonic

/-!
# Spherical harmonics and their products

We scale the harmonics to have the mean square 1. A dipole's field is symmetric about its axis, so
we only multiply harmonics of the same order. Gaunt's coefficients expand such a product.

The degrees are `l`, `k` and `L`, the order is `m`, and `μ` is its modulus. `direction c φ` is the
unit vector with the height `c` and the azimuth `φ`. The main statements are `harmonic_mul` and
`sum_gaunt_mul`.
-/

open MeasureTheory Real Finset Numerics Jellium.Math Jellium.Kick Jellium.Dipoles
open Complex (I)
open scoped Shortcuts ComplexConjugate RealInnerProductSpace

noncomputable section

namespace Jellium.Sharp.Sea

/-- The coefficient of the zonal harmonic `L` in the product of two harmonics of order `m`. -/
def gaunt (m l k L : ℕ) : ℝ :=
  intervalMean fun c => zonal L c * (sea_harmonic m l c * sea_harmonic m k c)

variable {l k L L' n N μ : ℕ} {m m' : ℤ} {c : ℝ} {f : ℝ → ℝ}

theorem gegenbauer_neg : gegenbauer μ k (-c) 1 = (-1) ^ k * gegenbauer μ k c 1 :=
  Complex.ofReal_injective (by simpa [ofReal_gegenbauer] using gegenbauer_smul μ k (-1) c 1)

theorem legendre_neg : legendre l (-c) = (-1) ^ l * legendre l c := gegenbauer_neg

theorem sea_legendre_eq : sea_legendre = legendre := funext₂ (sharp_gegenbauer_eq 0)

theorem sea_zonal_eq : sea_zonal = zonal := by ext; /-> x✝¹ : ℕ;  x✝ : ℝ  ⊢ sea_zonal x✝¹ x✝ = zonal x✝¹ x✝ -/ rw [sea_zonal, sea_legendre_eq, zonal]

theorem sea_harmonic_eq : sea_harmonic μ l c = √2 * assocLegendre l μ c := by
  push_cast [sea_harmonic, sharp_gegenbauer_eq, assocLegendre, sqrt_div zero_le_two, gegenbauerNorm,
    up_gegenbauer_norm]
  --> ⊢ √(1 - c ^ 2) ^ μ * gegenbauer μ (l - μ) c 1 * (√2 / √(2 * (2 ^ μ * ↑μ.factorial) ^ 2 * ↑(l - μ).factorial / ((2 * ↑(l - μ) + 2 * ↑μ + 1) * ↑(2 * μ + (l - μ)).factorial))) = √2 * (√(1 - c ^ 2) ^ μ * gegenbauer μ (l - μ) c 1 / √(2 * (2 ^ μ * ↑μ.factorial) ^ 2 * ↑(l - μ).factorial / ((2 * ↑(l - μ) + 2 * ↑μ + 1) * ↑(2 * μ + (l - μ)).factorial)))
  ring

theorem sea_harmonic_zero : sea_harmonic 0 = zonal := by
  ext l c
  --> l : ℕ;  c : ℝ  ⊢ sea_harmonic 0 l c = zonal l c
  have : 2 / up_gegenbauer_norm 0 l = 2 * l + 1 := by simp [up_gegenbauer_norm, field]
  simp [sea_harmonic, sharp_gegenbauer_eq, zonal, legendre, this, mul_comm]

@[fun_prop]
theorem continuous_harmonic : Continuous fun c => sea_harmonic μ l c := by
  simp only [sea_harmonic, sharp_gegenbauer_eq]; /-> ⊢ Continuous fun c => √(1 - c ^ 2) ^ μ * gegenbauer μ (l - μ) c 1 * √(2 / up_gegenbauer_norm μ (l - μ)) -/ fun_prop

/-- The checker's test for a Legendre coefficient is exact. -/
theorem _root_.Jellium.Math.IsPolynomial.sum_test (h : IsPolynomial n f)
    (hn : L + n < 2 * (sea_most_terms + 3)) :
    ∑ b ∈ range (sea_nodes 1), sea_test L b * f (sea_node 1 b) =
      Math.intervalMean fun x => zonal L x * f x := by
  simp only [sea_test, sea_node_zonal, sea_zonal_eq, mul_assoc]
  --> ⊢ ∑ x ∈ range (sea_nodes 1), sea_weight 1 x * (zonal L (sea_node 1 x) * f (sea_node 1 x)) = …
  exact ((isPolynomial_zonal L).mul h).fejer hn

/-- The checker's real function is the harmonic on the meridian `φ = 0`. -/
theorem sphY_direction (hc : c ∈ Set.Icc (-1) 1) (φ : ℝ) :
    sphY l m (direction c φ) = sea_harmonic m.natAbs l c * cis (m * φ) := by
  rw [sphY, solidY_direction hc, sea_harmonic_eq, ← mul_assoc, ← Complex.ofReal_mul, cis,
    show 4 * π = 2 * (2 * π) by ring, sqrt_mul zero_le_two]
  --> ⊢ ↑(√2 * √(2 * π) * (assocLegendre l m.natAbs c / √(2 * π))) * Complex.exp (↑m * I * ↑φ) = ↑(√2 * assocLegendre l m.natAbs c) * Complex.exp (↑(↑m * φ) * I)
  congr 2
  --> ⊢ √2 * √(2 * π) * (assocLegendre l m.natAbs c / √(2 * π)) = √2 * assocLegendre l m.natAbs c
  exacts [by field, by push_cast; ring]

theorem sphY_smul (hm : m.natAbs ≤ l) (r : ℝ) (x : Space) :
    sphY l m (r • x) = r ^ l * sphY l m x := by
  rw [sphY, solidY_smul hm, mul_left_comm, sphY]

theorem exists_direction (ω : Dir) : ω.1 2 ∈ Set.Icc (-1) 1 ∧ ∃ φ, direction (ω.1 2) φ = ω := by
  have unit := inner_space ω ω
  --> unit : ⟪↑ω, ↑ω⟫ = (↑ω).ofLp 0 * (↑ω).ofLp 0 + (↑ω).ofLp 1 * (↑ω).ofLp 1 + (↑ω).ofLp 2 * (↑ω).ofLp 2
  rw [real_inner_self_eq_norm_sq, ω.norm] at unit
  --> unit : 1 ^ 2 = (↑ω).ofLp 0 * (↑ω).ofLp 0 + (↑ω).ofLp 1 * (↑ω).ofLp 1 + (↑ω).ofLp 2 * (↑ω).ofLp 2
  have e : √(1 - ω.1 2 ^ 2) = ‖(⟨ω.1 0, ω.1 1⟩ : ℂ)‖ := congrArg _ (by simp; /-> ⊢ 1 - (↑ω).ofLp 2 ^ 2 = (↑ω).ofLp 0 * (↑ω).ofLp 0 + (↑ω).ofLp 1 * (↑ω).ofLp 1 -/ linarith)
  refine ⟨abs_le.1 ((PiLp.norm_apply_le ω.1 2).trans_eq ω.norm), Complex.arg ⟨ω.1 0, ω.1 1⟩, ?_⟩
  --> ⊢ direction ((↑ω).ofLp 2) { re := (↑ω).ofLp 0, im := (↑ω).ofLp 1 }.arg = ↑ω
  ext i
  --> i : Fin 3
  --> ⊢ (direction ((↑ω).ofLp 2) { re := (↑ω).ofLp 0, im := (↑ω).ofLp 1 }.arg).ofLp i = (↑ω).ofLp i
  fin_cases i <;> simp [direction, e]

theorem sphY_zero (ω : Dir) : sphY l 0 ω = zonal l (ω.1 2) := by
  obtain ⟨h, φ, e⟩ := exists_direction ω
  --> h : (↑ω).ofLp 2 ∈ Set.Icc (-1) 1;  φ : ℝ;  e : direction ((↑ω).ofLp 2) φ = ↑ω
  simpa [e, sea_harmonic_zero] using sphY_direction (l := l) (m := 0) h φ

theorem conj_sphY_mul (hc : c ∈ Set.Icc (-1) 1) (φ : ℝ) :
    conj (sphY l m (direction c φ)) * sphY k m' (direction c φ) =
      sea_harmonic m.natAbs l c *
        sea_harmonic m'.natAbs k c * Complex.exp ((m' - m : ℤ) * I * φ) := by
  rw [sphY_direction hc, sphY_direction hc, map_mul, conj_cis, mul_mul_mul_comm, ← cis_add, cis]
  --> ⊢ (starRingEnd ℂ) ↑(sea_harmonic m.natAbs l c) * ↑(sea_harmonic m'.natAbs k c) * Complex.exp (↑(-(↑m * φ) + ↑m' * φ) * I) = …
  push_cast [Complex.conj_ofReal]; /-> ⊢ … * Complex.exp ((-(↑m * ↑φ) + ↑m' * ↑φ) * I) = ↑(sea_harmonic m.natAbs l c) * ↑(sea_harmonic m'.natAbs k c) * Complex.exp ((↑m' - ↑m) * I * ↑φ) -/ ring_nf

theorem norm_sphY_le (hm : m.natAbs ≤ l) {x : Space} (hx : ‖x‖ = 1) :
    ‖sphY l m x‖ ≤ √(2 * l + 1) := by
  have h := sum_conj_sphY_mul l ⟨x, by simpa⟩ ⟨x, by simpa⟩
  --> h : ∑ m ∈ Icc (-↑l) ↑l, (starRingEnd ℂ) (sphY l m ↑⟨x, ⋯⟩) * sphY l m ↑⟨x, ⋯⟩ = ↑((2 * ↑l + 1) * legendre l ⟪↑⟨x, ⋯⟩, ↑⟨x, ⋯⟩⟫)
  simp only [Complex.conj_mul', real_inner_self_eq_norm_sq, hx, one_pow, legendre, gegenbauer_one,
    mul_one, ← Complex.ofReal_pow, ← Complex.ofReal_sum, Complex.ofReal_inj] at h
  --> h : ∑ i ∈ Icc (-↑l) ↑l, ‖sphY l i x‖ ^ 2 = 2 * ↑l + 1
  exact le_sqrt_of_sq_le (h ▸ single_le_sum (fun m _ => sq_nonneg ‖sphY l m x‖) (by grind))

theorem abs_harmonic_le (h : μ ≤ l) (hc : c ∈ Set.Icc (-1) 1) :
    |sea_harmonic μ l c| ≤ √(2 * l + 1) := by
  simpa [sphY_direction hc] using norm_sphY_le (m := μ) h (norm_direction hc 0)

/-! ### Gaunt's coefficients -/

theorem gaunt_comm : gaunt μ l k = gaunt μ k l := by ext; /-> ⊢ gaunt μ l k x✝ = gaunt μ k l x✝ -/ simp only [gaunt, mul_comm]

/-- A zonal harmonic doesn't change the order. -/
theorem integral_three_sphY :
    ∫ n, conj (sphY l m n) * sphY k m' n * sphY L 0 n ∂𝕊 =
      if m' = m then (gaunt m.natAbs l k L : ℂ) else 0 := by
  rw [integral_dir fun x => conj (sphY l m x) * sphY k m' x * sphY L 0 x, gaunt,
    ofReal_intervalMean, integral_sphere (by fun_prop),
    intervalIntegral.integral_congr
      (g := fun c => zonal L c * (sea_harmonic m.natAbs l c * sea_harmonic m'.natAbs k c) *
        ∫ φ in -π..π, Complex.exp ((m' - m : ℤ) * I * φ)) fun c hc => ?_]
  --> ⊢ (4 * π)⁻¹ • ∫ (x : ℝ) in -1..1, ↑(zonal L x) * (↑(sea_harmonic m.natAbs l x) * ↑(sea_harmonic m'.natAbs k x)) * ∫ (φ : ℝ) in -π..π, Complex.exp (↑(m' - m) * I * ↑φ) = if m' = m then ∫ (x : ℝ), ↑(zonal L x * (sea_harmonic m.natAbs l x * sea_harmonic m.natAbs k x)) ∂heightMeasure else 0
  · simp only [intervalIntegral.integral_mul_const, integral_exp_int_mul, sub_eq_zero]
    --> ⊢ (4 * π)⁻¹ • ((∫ (x : ℝ) in -1..1, …) * if m' = m then 2 * ↑π else 0) = …
    split_ifs with h
    --> h : m' = m  ⊢ (4 * π)⁻¹ • (… * (2 * ↑π)) = …
    exacts [by push_cast [h, integral_height, Complex.real_smul]; field, by simp]
  --> c : ℝ;  hc : c ∈ Set.uIcc (-1) 1
  --> ⊢ ∫ (φ : ℝ) in -π..π, (starRingEnd ℂ) (sphY l m (direction c φ)) * sphY k m' (direction c φ) * sphY L 0 (direction c φ) = (fun c => ↑(zonal L c) * (↑(sea_harmonic m.natAbs l c) * ↑(sea_harmonic m'.natAbs k c)) * ∫ (φ : ℝ) in -π..π, Complex.exp (↑(m' - m) * I * ↑φ)) c
  · rw [Set.uIcc_of_le (by simp)] at hc
    --> hc : c ∈ Set.Icc (-1) 1
    simp only [conj_sphY_mul hc]
    --> ⊢ ∫ (φ : ℝ) in -π..π, ↑(sea_harmonic m.natAbs l c) * ↑(sea_harmonic m'.natAbs k c) * Complex.exp (↑(m' - m) * I * ↑φ) * sphY L 0 (direction c φ) = …
    simp [sphY_direction hc, sea_harmonic_zero]
    --> ⊢ (… * ∫ (x : ℝ) in -π..π, Complex.exp ((↑m' - ↑m) * I * ↑x)) * ↑(zonal L c) = … * ∫ (x : ℝ) in -π..π, Complex.exp ((↑m' - ↑m) * I * ↑x)
    ring

section

variable (hl : μ ≤ l) (hk : μ ≤ k)
include hl hk

/-- In a product of two harmonics of the same order, the roots of `1 - c²` pair up, so it is a
polynomial. -/
theorem exists_harmonic_mul :
    ∃ f, IsPolynomial (l + k) f ∧
      ∀ c ∈ Set.Icc (-1) 1, sea_harmonic μ l c * sea_harmonic μ k c = f c := by
  refine ⟨_, ((((((IsPolynomial.linear (1 - ·)).mul (.linear (1 + ·))).pow μ).mul
      (exists_gegenbauer_polynomial μ (l - μ))).mul
      (exists_gegenbauer_polynomial μ (k - μ))).const_mul
      (√(2 / up_gegenbauer_norm μ (l - μ)) * √(2 / up_gegenbauer_norm μ (k - μ)))).mono (by omega),
    fun c hc => ?_⟩
  --> c : ℝ;  hc : c ∈ Set.Icc (-1) 1
  --> ⊢ … = √(2 / up_gegenbauer_norm μ (l - μ)) * √(2 / up_gegenbauer_norm μ (k - μ)) * (((1 - c) * (1 + c)) ^ μ * gegenbauer μ (l - μ) c 1 * gegenbauer μ (k - μ) c 1)
  simp only [sea_harmonic, sharp_gegenbauer_eq,
    show (1 - c) * (1 + c) = √(1 - c ^ 2) ^ 2 by rw [sq_sqrt_one_sub_sq hc]; /-> ⊢ (1 - c) * (1 + c) = 1 - c ^ 2 -/ ring]
  --> ⊢ √(1 - c ^ 2) ^ μ * gegenbauer μ (l - μ) c 1 * √(2 / up_gegenbauer_norm μ (l - μ)) * (√(1 - c ^ 2) ^ μ * gegenbauer μ (k - μ) c 1 * √(2 / up_gegenbauer_norm μ (k - μ))) = … * ((√(1 - c ^ 2) ^ 2) ^ μ * gegenbauer μ (l - μ) c 1 * gegenbauer μ (k - μ) c 1)
  ring

/-- The Legendre series of a product of two harmonics of the same order. -/
theorem harmonic_mul (hN : l + k < N) (hc : c ∈ Set.Icc (-1) 1) :
    sea_harmonic μ l c * sea_harmonic μ k c = ∑ L ∈ range N, gaunt μ l k L * zonal L c := by
  obtain ⟨f, poly, e⟩ := exists_harmonic_mul hl hk
  --> f : ℝ → ℝ;  poly : IsPolynomial (l + k) f
  --> e : ∀ c ∈ Set.Icc (-1) 1, sea_harmonic μ l c * sea_harmonic μ k c = f c
  rw [e c hc, poly.expand hN hc]
  --> ⊢ ∑ l ∈ range N, (intervalMean fun y => zonal l y * f y) * zonal l c = ∑ L ∈ range N, gaunt μ l k L * zonal L c
  exact sum_congr rfl fun L _ => congrArg (· * _) (intervalMean_congr fun x hx => by rw [e x hx])

theorem harmonics_neg :
    zonal L (-c) * (sea_harmonic μ l (-c) * sea_harmonic μ k (-c)) =
      (-1) ^ (l + k + L) * (zonal L c * (sea_harmonic μ l c * sea_harmonic μ k c)) := by
  rw [neg_one_pow_congr (n := L + (l - μ) + (k - μ)) (by grind)]
  --> ⊢ … = (-1) ^ (L + (l - μ) + (k - μ)) * …
  simp only [sea_harmonic, sharp_gegenbauer_eq, gegenbauer_neg, zonal_neg, neg_sq]
  ring

/-- Gaunt's coefficient vanishes if the sum of the degrees is odd, or if the last exceeds the sum of
the others. -/
theorem gaunt_eq_zero (h : ¬((l + k + L) % 2 = 0 ∧ L ≤ l + k)) : gaunt μ l k L = 0 := by
  obtain ⟨f, poly, e⟩ := exists_harmonic_mul hl hk
  --> f : ℝ → ℝ;  poly : IsPolynomial (l + k) f
  --> e : ∀ c ∈ Set.Icc (-1) 1, sea_harmonic μ l c * sea_harmonic μ k c = f c
  rcases lt_or_ge (l + k) L with high | low
  --> high : l + k < L
  · exact (intervalMean_congr fun x hx => by rw [e x hx]).trans (poly.intervalMean_zonal_mul high)
  --> low : L ≤ l + k
  have : gaunt μ l k L = (-1) ^ (l + k + L) * gaunt μ l k L := by
    rw [gaunt, ← intervalMean_const_mul, ← intervalMean_comp_neg]; /-> ⊢ (intervalMean fun x => zonal L (-x) * (sea_harmonic μ l (-x) * sea_harmonic μ k (-x))) = intervalMean fun x => (-1) ^ (l + k + L) * (zonal L x * (sea_harmonic μ l x * sea_harmonic μ k x)) -/ simp only [harmonics_neg hl hk]
  rw [(Nat.odd_iff.2 (by omega)).neg_one_pow] at this
  --> this : gaunt μ l k L = -1 * gaunt μ l k L
  linarith

/-- The checker's rule for Gaunt's coefficient is exact, if the sum of the degrees is even. -/
theorem sum_test_harmonics (h : L + (l + k) < sea_nodes 1) (even : Even (l + k + L)) :
    2 * ∑ b ∈ range (sea_nodes 0),
        sea_test L b * (sea_harmonic μ l (sea_node 1 b) * sea_harmonic μ k (sea_node 1 b)) =
      gaunt μ l k L := by
  obtain ⟨f, poly, e⟩ := exists_harmonic_mul hl hk
  --> f : ℝ → ℝ;  poly : IsPolynomial (l + k) f
  --> e : ∀ c ∈ Set.Icc (-1) 1, sea_harmonic μ l c * sea_harmonic μ k c = f c
  rw [gaunt, intervalMean_congr fun x hx => by rw [e x hx], ← poly.sum_test h, sea_nodes, zero_add,
    one_mul]
  --> ⊢ 2 * ∑ b ∈ range (sea_most_terms + 3), … = ∑ b ∈ range (sea_nodes 1), sea_test L b * f (sea_node 1 b)
  simp only [← e (sea_node 1 _) (cos_mem_Icc _), sea_test, sea_node_zonal, sea_zonal_eq, mul_assoc]
  --> ⊢ 2 * ∑ x ∈ range (sea_most_terms + 3), sea_weight 1 x * (zonal L (sea_node 1 x) * (sea_harmonic μ l (sea_node 1 x) * sea_harmonic μ k (sea_node 1 x))) = ∑ x ∈ range (sea_nodes 1), sea_weight 1 x * (zonal L (sea_node 1 x) * (sea_harmonic μ l (sea_node 1 x) * sea_harmonic μ k (sea_node 1 x)))
  exact sum_fejer_even (f := fun c => zonal L c * (sea_harmonic μ l c * sea_harmonic μ k c))
    fun c => by simp [harmonics_neg hl hk, even]

end

/-- **The orthogonality of Gaunt's coefficients.** Apply the formula of Funk and Hecke to the
product of two addition theorems. -/
theorem sum_gaunt_mul (l k L L' : ℕ) :
    ∑ m ∈ Icc (-l : ℤ) l ∩ Icc (-k : ℤ) k, gaunt m.natAbs l k L * gaunt m.natAbs l k L' =
      if L' = L then intervalMean fun c =>
        legendre L c * ((2 * l + 1) * legendre l c * ((2 * k + 1) * legendre k c))
      else 0 := by
  let K (c : ℝ) := (2 * l + 1) * legendre l c * ((2 * k + 1) * legendre k c)
  rw [← mul_boole, ← intervalMean_zonal_mul, ← intervalMean_const_mul]
  --> ⊢ … = intervalMean fun x => (intervalMean …) * (zonal L' x * zonal L x)
  refine (intervalMean_mul_sum (f := zonal L')
    (F := fun (m : ℤ) c => sea_harmonic m.natAbs l c * sea_harmonic m.natAbs k c) _).symm.trans
    (intervalMean_congr
      fun c hc => (congrArg _ (Complex.ofReal_injective ?_)).trans (mul_left_comm ..))
  --> c : ℝ;  hc : c ∈ Set.Icc (-1) 1
  --> ⊢ ↑(∑ i ∈ Icc (-↑l) ↑l ∩ Icc (-↑k) ↑k, gaunt i.natAbs l k L * (sea_harmonic i.natAbs l c * sea_harmonic i.natAbs k c)) = ↑(… * zonal L c)
  let ω : Dir := ⟨direction c 0, by simp [norm_direction hc]⟩
  have key := integral_mul_sphY (f := (K ·)) (m := 0) (by fun_prop) L.zero_le ω
  --> key : ∫ (n : Dir), ↑(K ⟪↑ω, ↑n⟫) * sphY L 0 ↑n ∂𝕊 = (∫ (c : ℝ), ↑(legendre L c) * ↑(K c) ∂heightMeasure) * sphY L 0 ↑ω
  have split (n : Dir) : K ⟪ω.1, n⟫ * sphY L 0 n =
      ∑ m ∈ Icc (-l : ℤ) l ×ˢ Icc (-k : ℤ) k,
        conj (sphY l m.1 n) * sphY k m.2 n * sphY L 0 n * (sphY l m.1 ω * conj (sphY k m.2 ω)) := by
    rw [Complex.ofReal_mul, ← sum_conj_sphY_mul k, real_inner_comm, ← sum_conj_sphY_mul,
      sum_mul_sum, ← sum_product', sum_mul]
    --> ⊢ ∑ i ∈ Icc (-↑l) ↑l ×ˢ Icc (-↑k) ↑k, (starRingEnd ℂ) (sphY l i.1 ↑n) * sphY l i.1 ↑ω * ((starRingEnd ℂ) (sphY k i.2 ↑ω) * sphY k i.2 ↑n) * sphY L 0 ↑n = …
    exact sum_congr rfl fun _ _ => by ring
  simp only [split] at key
  --> key : ∫ (n : Dir), ∑ m ∈ Icc (-↑l) ↑l ×ˢ Icc (-↑k) ↑k, (starRingEnd ℂ) (sphY l m.1 ↑n) * sphY k m.2 ↑n * sphY L 0 ↑n * (sphY l m.1 ↑ω * (starRingEnd ℂ) (sphY k m.2 ↑ω)) ∂𝕊 = …
  rw [integral_finsetSum _ fun _ _ => integrable_dir] at key
  --> key : ∑ i ∈ Icc (-↑l) ↑l ×ˢ Icc (-↑k) ↑k, ∫ (a : Dir), (starRingEnd ℂ) (sphY l i.1 ↑a) * sphY k i.2 ↑a * sphY L 0 ↑a * (sphY l i.1 ↑ω * (starRingEnd ℂ) (sphY k i.2 ↑ω)) ∂𝕊 = …
  simp only [integral_mul_const, integral_three_sphY, sum_product, ite_zero_mul, sum_ite_eq',
    sum_ite_mem] at key
  --> key : ∑ i ∈ Icc (-↑l) ↑l ∩ Icc (-↑k) ↑k, ↑(gaunt i.natAbs l k L) * (sphY l i ↑ω * (starRingEnd ℂ) (sphY k i ↑ω)) = …
  simpa [ω, K, sphY_direction hc, sea_harmonic_zero, ofReal_intervalMean] using key

/-- The other side of the triangle inequality for the degrees. It holds because the sum of the
squares over all orders vanishes. -/
theorem gaunt_eq_zero_of_lt (hk : μ ≤ k) (h : L + k < l) : gaunt μ l k L = 0 := by
  refine (sum_mul_self_eq_zero_iff ..).1 ((sum_gaunt_mul l k L L).trans ?_) μ (by grind)
  --> ⊢ (if L = L then intervalMean fun c => legendre L c * ((2 * ↑l + 1) * legendre l c * ((2 * ↑k + 1) * legendre k c)) else 0) = 0
  rw [ite_eq_left rfl, ← (((isPolynomial_legendre L).mul (isPolynomial_legendre k)).const_mul
    (√(2 * l + 1) * (2 * k + 1))).intervalMean_zonal_mul h]
  --> ⊢ (intervalMean …) = intervalMean fun x => zonal l x * (√(2 * ↑l + 1) * (2 * ↑k + 1) * (legendre L x * legendre k x))
  exact intervalMean_congr fun c _ => by grind [zonal, sq_sqrt (x := 2 * l + 1) (by positivity)]

end Jellium.Sharp.Sea

end

end Jellium.Upper.Sharp.Sea.Harmonic

section Jellium.Upper.Sharp.Sea.Local

/-!
# Local fields and diagonals

We measure volumes by the electrons of one spin that they hold. Then a field `f` has the same norm
as the Hilbert-Schmidt operator `f P`, so that fields and orbitals can share one Hilbert space. The
adjoint of this isometry gives the diagonal of an operator.

Here a field is any function in `L²` by which we multiply the orbitals. `HasValues v f` says that
the vector `v` is `√ν f`, so that `‖v‖² = ν ∫ |f|²`. `freeHole z` is the normalised free hole at
`z`, and `bar` is complex conjugation. The main statements are `hsInner_localOp` and
`inner_diagonal`.

The folder `Sea` solves the Fermi sea in the field of one dipole.

* `Local` to `Table` describe functions by finite tables of partial waves in momentum space.
* `Cubature` to `Product` verify that one table is nearly another times a kick.
* `Block` and `Transform` pass between tables and matrices.
* `Algebra`, `Computed`, `Inverse` and `Outer` invert `T = P u P`.
* `Amplitude`, `Hole`, `Kinetic` and `Dipole` have the results.
-/

open MeasureTheory Finset Jellium.Math Jellium.Kick Jellium.Dipoles
open Jellium.Growth (ν ν_pos)
open scoped Shortcuts ComplexConjugate ComplexInnerProductSpace

noncomputable section

namespace Jellium.Sharp.Sea

/-- The operators on the orbitals of one spin. -/
abbrev Op := Orbital →L[ℂ] Orbital

/-- The projection on the sea. -/
scoped notation "𝐏" => fermiProj 1

/-- `v` is the function `f`, in units of the root of the density. -/
def HasValues (v : Orbital) (f : Space → ℂ) : Prop := v.toFun =ᵐ[volume] fun z => √ν * f z

/-- A square-integrable function, as an orbital. -/
def orbitalOf (f : Space → ℂ) : Orbital := Classical.epsilon (HasValues · f)

/-- The value at `z` of the part of `w` that lies in the sea, in units of the root of the density.
This is a continuous function. -/
def seaValue (w : Orbital) (z : Space) : ℂ := ⟪freeHole z, w⟫

/-- The inversion of space. -/
def inversion : Op := transport (LinearIsometryEquiv.neg ℝ).toAffineIsometryEquiv

variable {f g u : Space → ℂ} {v w : Orbital} {A B : Op} {a : ℝ}

theorem root_sq : (√ν : ℂ) ^ 2 = ν := mod_cast Real.sq_sqrt ν_pos.le

theorem root_ne_zero : (√ν : ℂ) ≠ 0 := mod_cast (Real.sqrt_pos.2 ν_pos).ne'

theorem fermiVec_eq (z : Space) : fermiVec 1 z = (√ν : ℂ) • freeHole z :=
  (smul_inv_smul₀ root_ne_zero _).symm

theorem hasValues_orbitalOf (h : MemLp f 2) : HasValues (orbitalOf f) f :=
  Classical.epsilon_spec (Orbital.exists_toFun_eq (h.const_mul _))

namespace HasValues

theorem zero : HasValues 0 fun _ => 0 := by
  simpa [HasValues, Pi.zero_def] using Orbital.toFun_smul 0 0

variable (h : HasValues v f)
include h

theorem congr (e : ∀ z, f z = g z) : HasValues v g := funext e ▸ h

theorem unique (h' : HasValues w g) (e : ∀ z, f z = g z) : v = w :=
  Orbital.ext ((h.congr e).trans h'.symm)

theorem memLp : MemLp f 2 := by
  simpa only [inv_mul_cancel_left₀ root_ne_zero] using (v.memLp.ae_eq h).const_mul (√ν : ℂ)⁻¹

theorem add (h' : HasValues w g) : HasValues (v + w) fun z => f z + g z :=
  (v.toFun_add w).trans (by filter_upwards [h, h'] with z e e'; /-> z : Space;  e : v.toFun z = ↑√ν * f z;  e' : w.toFun z = ↑√ν * g z  ⊢ (v.toFun + w.toFun) z = ↑√ν * (f z + g z) -/ simp [e, e', mul_add])

theorem smul (c : ℂ) : HasValues (c • v) fun z => c * f z :=
  (v.toFun_smul c).trans (h.mono fun z e => by simp [e, mul_left_comm])

theorem sub (h' : HasValues w g) : HasValues (v - w) fun z => f z - g z := by
  simpa [sub_eq_add_neg] using h.add (h'.smul (-1))

theorem mul (hu : MemLp u ⊤) : HasValues (mulOp u v) fun z => u z * f z :=
  (toFun_mulOp hu v).trans (h.mono fun z e => by simp [e, mul_left_comm])

theorem conjugate : HasValues (bar v) fun z => conj (f z) :=
  (toFun_bar v).trans (h.mono fun z e => by simp [e])

theorem transport (T : RigidMotion) : HasValues (transport T v) fun z => f (T.symm z) :=
  toFun_transport T h

theorem inversion : HasValues (inversion v) fun z => f (-z) :=
  (h.transport _).congr fun z =>
    congrArg f (AffineIsometryEquiv.symm_apply_eq _ |>.2 (neg_neg z).symm)

theorem inner (h' : HasValues w g) : ⟪v, w⟫ = ν * ∫ z, conj (f z) * g z := by
  rw [Orbital.inner_eq, ← integral_const_mul, ← root_sq]
  --> ⊢ ∫ (x : Space), w.toFun x * (starRingEnd ℂ) (v.toFun x) = ∫ (a : Space), ↑√ν ^ 2 * ((starRingEnd ℂ) (f a) * g a)
  exact integral_congr_ae (by filter_upwards [h, h'] with z e e'; simp [e, e']; /-> z : Space;  e : v.toFun z = ↑√ν * f z;  e' : w.toFun z = ↑√ν * g z  ⊢ ↑√ν * g z * (↑√ν * (starRingEnd ℂ) (f z)) = ↑√ν ^ 2 * ((starRingEnd ℂ) (f z) * g z) -/ ring)

theorem norm_le (hf : NormLe volume f a) : ‖v‖ ≤ √ν * a := by
  grw [← hf.le, ← Real.sqrt_mul ν_pos.le, ← integral_const_mul]
  --> ⊢ ‖v‖ ≤ √(∫ (a : Space), ν * ‖f a‖ ^ 2)
  exact Real.le_sqrt_of_sq_le
    (v.norm_sq_eq.trans (integral_congr_ae (h.mono fun z e => by simp [e, mul_pow, ν_pos.le]))).le

omit h in
theorem sum {ι : Type*} {s : Finset ι} {V : ι → Orbital} {F : ι → Space → ℂ}
    (h : ∀ i ∈ s, HasValues (V i) (F i)) : HasValues (∑ i ∈ s, V i) fun z => ∑ i ∈ s, F i z := by
  induction s using cons_induction with
  --> h : ∀ i ∈ ∅, HasValues (V i) (F i)  ⊢ HasValues (∑ i ∈ ∅, V i) fun z => ∑ i ∈ ∅, F i z
  | empty => exact zero
  --> i : ι;  h✝ : i ∉ s
  --> ih : (∀ i ∈ s, HasValues (V i) (F i)) → HasValues (∑ i ∈ s, V i) fun z => ∑ i ∈ s, F i z
  --> h : ∀ i_1 ∈ cons i s h✝, HasValues (V i_1) (F i_1)
  --> ⊢ HasValues (∑ i ∈ cons i s h✝, V i) fun z => ∑ i ∈ cons i s h✝, F i z
  | cons i s _ ih => simpa using (h i (by simp)).add (ih fun j hj => h j (by simp [hj]))

end HasValues

/-- The field `u - 1` of a kick. -/
def kickVec (u : Space → ℂ) : Orbital := orbitalOf (u · - 1)

theorem hasValues_kickVec (h : IsKick u) : HasValues (kickVec u) (u · - 1) :=
  hasValues_orbitalOf ((memLp_two_iff_integrable_sq_norm h.integrable.1).2
    (by simpa [sq] using (h.integrable.mul_of_top_right h.memLp_sub_one).norm))

@[fun_prop]
theorem continuous_freeHole : Continuous freeHole := by unfold freeHole; /-> ⊢ Continuous fun y => (↑√(fermiKernel 1 0))⁻¹ • fermiVec 1 y -/ fun_prop

@[fun_prop]
theorem continuous_seaValue : Continuous (seaValue w) := by unfold seaValue; /-> ⊢ Continuous fun z => ⟪freeHole z, w⟫ -/ fun_prop

theorem norm_seaValue_le (w : Orbital) (z : Space) : ‖seaValue w z‖ ≤ ‖w‖ :=
  (norm_inner_le_norm ..).trans (by rw [norm_freeHole, one_mul])

theorem memLp_seaValue (w : Orbital) : MemLp (seaValue w) ⊤ :=
  memLp_top_of_bound (by fun_prop) _ (.of_forall (norm_seaValue_le w))

theorem hasValues_seaValue (w : Orbital) : HasValues (𝐏 w) (seaValue w) := by
  simpa only [HasValues, seaValue, fermiVec_eq, inner_smul_left, Complex.conj_ofReal] using
    toFun_fermiProj 1 w

@[simp] theorem proj_freeHole (z : Space) : 𝐏 (freeHole z) = freeHole z := by
  simp [freeHole, fermiProj_fermiVec]

theorem seaValue_proj (w : Orbital) : seaValue (𝐏 w) = seaValue w :=
  funext fun z => by simp only [seaValue, freeHole, inner_smul_left, inner_fermiVec_fermiProj]

theorem HasValues.seaValue_eq (h : HasValues (𝐏 w) f) (hf : Continuous f := by fun_prop) :
    seaValue w = f :=
  (continuous_seaValue.ae_eq_iff_eq volume hf).1
    (((hasValues_seaValue w).symm.trans h).mono fun _ => mul_left_cancel₀ root_ne_zero)

theorem exists_hasValues (v : Orbital) : ∃ f, HasValues v f :=
  ⟨_, .of_forall fun _ => (mul_inv_cancel_left₀ root_ne_zero _).symm⟩

@[simp]
theorem inversion_inversion (v : Orbital) : inversion (inversion v) = v :=
  have ⟨_, h⟩ := exists_hasValues v
  h.inversion.inversion.unique h (by simp)

@[simp] theorem inversion_mul_self : inversion * inversion = 1 :=
  ContinuousLinearMap.ext inversion_inversion

theorem inner_inversion (v w : Orbital) : ⟪inversion v, w⟫ = ⟪v, inversion w⟫ := by
  nth_rw 1 [← inversion_inversion w]; /-> ⊢ ⟪inversion v, inversion (inversion w)⟫ = ⟪v, inversion w⟫ -/ exact inner_transport ..

@[simp]
theorem star_inversion : star inversion = inversion :=
  ContinuousLinearMap.isSelfAdjoint_iff_isSymmetric.2 inner_inversion

theorem norm_inversion_le : ‖inversion‖ ≤ 1 := opNorm_transport_le _

theorem inversion_mul_proj : inversion * 𝐏 = 𝐏 * inversion :=
  ContinuousLinearMap.ext fun v => (fermiProj_transport v _).symm

/-! ### Fields as operators -/

theorem exists_localOp : ∃ L : Orbital →L[ℂ] Op, ∀ v w, L v w = mulOp (seaValue w) v := by
  refine ⟨LinearMap.mkContinuous₂ (.mk₂ ℂ (fun v w => mulOp (seaValue w) v) (by simp) (by simp)
    (fun v w w' => ?_) fun c v w => ?_) 1 fun v w => ?_, fun _ _ => rfl⟩
  --> v w w' : Orbital  ⊢ (mulOp (seaValue (w + w'))) v = (mulOp (seaValue w)) v + (mulOp (seaValue w')) v
  · rw [show seaValue (w + w') = _ from funext fun _ => inner_add_right ..]
    --> ⊢ (mulOp fun x => ⟪freeHole x, w⟫ + ⟪freeHole x, w'⟫) v = (mulOp (seaValue w)) v + (mulOp (seaValue w')) v
    exact congr($(mulOp_add (memLp_seaValue w) (memLp_seaValue w')) v)
  --> c : ℂ;  v w : Orbital  ⊢ (mulOp (seaValue (c • w))) v = c • (mulOp (seaValue w)) v
  · rw [show seaValue (c • w) = _ from funext fun _ => inner_smul_right ..]
    --> ⊢ (mulOp fun x => c * ⟪freeHole x, w⟫) v = c • (mulOp (seaValue w)) v
    exact (mulOp_mulOp (memLp_top_const c) (memLp_seaValue w) v).trans (by simp [mulOp_const])
  --> v w : Orbital
  --> ⊢ ‖((LinearMap.mk₂ ℂ (fun v w => (mulOp (seaValue w)) v) ⋯ ⋯ ⋯ ⋯) v) w‖ ≤ 1 * ‖v‖ * ‖w‖
  · exact (norm_mulOp_apply_le (memLp_seaValue w) (norm_seaValue_le w) le_rfl).trans_eq (by ring)

/-- The operator `f P`, for a field `f` that need not be bounded. -/
def localOp : Orbital →L[ℂ] Op := exists_localOp.choose

theorem localOp_apply : ∀ v w, localOp v w = mulOp (seaValue w) v := exists_localOp.choose_spec

theorem localOp_mul_proj (v : Orbital) : localOp v * 𝐏 = localOp v := by
  ext1 w; /-> w : Orbital  ⊢ (localOp v * 𝐏) w = (localOp v) w -/ simp [localOp_apply, seaValue_proj]

theorem localOp_mulOp (hu : MemLp u ⊤) (v : Orbital) :
    localOp (mulOp u v) = mulOp u * localOp v := by
  ext1 w; /-> w : Orbital  ⊢ (localOp ((mulOp u) v)) w = (mulOp u * localOp v) w -/ simp [localOp_apply, mulOp_comm hu (memLp_seaValue w)]

theorem HasValues.localOp_eq (h : HasValues v f) (hf : MemLp f ⊤) : localOp v = mulOp f * 𝐏 :=
  ContinuousLinearMap.ext fun w => (localOp_apply v w).trans
    ((h.mul (memLp_seaValue w)).unique ((hasValues_seaValue w).mul hf) fun _ => mul_comm ..)

/-- Moving a field rigidly moves its operator in the same way. -/
theorem isTransported_localOp (T : RigidMotion) (v : Orbital) :
    IsTransported T (localOp v) (localOp (transport T v)) := fun w => by
  --> ⊢ (localOp ((transport T) v)) ((transport T) w) = (transport T) ((localOp v) w)
  rw [localOp_apply, localOp_apply, ← mulOp_transport v T (memLp_seaValue w),
    HasValues.seaValue_eq (fermiProj_transport w T ▸ (hasValues_seaValue w).transport T)
      (continuous_seaValue.comp' T.symm.continuous)]

theorem localOp_inversion (v : Orbital) :
    localOp (inversion v) = inversion * localOp v * inversion :=
  ContinuousLinearMap.ext fun w =>
    (congrArg _ (inversion_inversion w).symm).trans (isTransported_localOp _ v _)

theorem hasRows_localOp (v : Orbital) :
    HasRows (localOp v) fun z => conj (v.toFun z) • freeHole z :=
  ⟨v.memLp.star.aestronglyMeasurable.smul (by fun_prop), fun w => by
    --> ⊢ ((localOp v) w).toFun =ᵐ[volume] fun t => ⟪(starRingEnd ℂ) (v.toFun t) • freeHole t, w⟫
    simpa [localOp_apply, seaValue, inner_smul_left, mul_comm] using
      toFun_mulOp (memLp_seaValue w) v⟩

/-- `f P` is a Hilbert-Schmidt operator, by Bessel's inequality at each point. -/
theorem isHS_localOp (v : Orbital) : IsHS (localOp v) := by
  have square (v : Orbital) := v.memLp.integrable_norm_pow two_ne_zero
  --> square : ∀ (v : Orbital), Integrable (fun x => ‖v.toFun x‖ ^ 2) volume
  refine isHS_iff.2 (summable_of_sum_le (c := ‖v‖ ^ 2) (fun _ => sq_nonneg _) fun s => ?_)
  --> s : Finset (BasisIndex Orbital)  ⊢ ∑ x ∈ s, ‖(localOp v) (fixedBasis x)‖ ^ 2 ≤ ‖v‖ ^ 2
  simp only [Orbital.norm_sq_eq, ← integral_finsetSum s fun _ _ => square _]
  --> ⊢ ∫ (a : Space), ∑ x ∈ s, ‖((localOp v) (fixedBasis x)).toFun a‖ ^ 2 ≤ ∫ (t : Space), ‖v.toFun t‖ ^ 2
  refine integral_mono_ae (integrable_finsetSum s fun _ _ => square _) (square v)
    ((ae_all_iff.2 fun i => (hasRows_localOp v).eq (fixedBasis i)).mono fun z e => ?_)
  --> z : Space
  --> e : ∀ (i : BasisIndex Orbital), ((localOp v) (fixedBasis i)).toFun z = (fun t => ⟪(starRingEnd ℂ) (v.toFun t) • freeHole t, fixedBasis i⟫) z
  --> ⊢ (fun a => ∑ x ∈ s, ‖((localOp v) (fixedBasis x)).toFun a‖ ^ 2) z ≤ (fun t => ‖v.toFun t‖ ^ 2) z
  simp only [e, norm_inner_symm _ (fixedBasis _)]
  --> ⊢ ∑ x ∈ s, ‖⟪fixedBasis x, (starRingEnd ℂ) (v.toFun z) • freeHole z⟫‖ ^ 2 ≤ ‖v.toFun z‖ ^ 2
  exact (fixedBasis.orthonormal.sum_inner_products_le _).trans (by simp [norm_smul, norm_freeHole])

/-- **The map from `f` to `f P` is an isometry.** -/
theorem hsInner_localOp (v w : Orbital) : hsInner (localOp v) (localOp w) = ⟪v, w⟫ := by
  rw [hsInner_eq_integral_rows (isHS_localOp v) (isHS_localOp w) (hasRows_localOp v)
    (hasRows_localOp w), v.inner_eq]
  --> ⊢ ∫ (t : Space), ⟪(starRingEnd ℂ) (w.toFun t) • freeHole t, (starRingEnd ℂ) (v.toFun t) • freeHole t⟫ = ∫ (x : Space), w.toFun x * (starRingEnd ℂ) (v.toFun x)
  simp [norm_freeHole, mul_comm]

theorem hsLe_localOp (h : ‖v‖ ≤ a) : HSLe (localOp v) a :=
  ⟨isHS_localOp v, by
    --> ⊢ hsNorm (localOp v) ≤ a
    rwa [(isHS_localOp v).hsNorm_eq_sqrt, hsInner_localOp, ← RCLike.re_to_complex,
      ← norm_eq_sqrt_re_inner]⟩

/-! ### Diagonals -/

/-- Square-summable matrices. -/
def HSMatrix : Type := lp (fun _ : BasisIndex Orbital × BasisIndex Orbital => ℂ) 2
  deriving NormedAddCommGroup, InnerProductSpace ℂ, CompleteSpace

theorem exists_flat : ∃ L : Op →ₗ[ℂ] HSMatrix, ∀ A (h : IsHS A), L A = h.vec := by
  let S : Submodule ℂ Op :=
    ⟨⟨⟨{A | IsHS A}, IsHS.add⟩, IsTraceClass.zero.isHS⟩, fun c _ h => h.smul c⟩
  obtain ⟨L, e⟩ := LinearMap.exists_extend (p := S) (V' := HSMatrix)
    ⟨⟨fun A => IsHS.vec A.2, fun A B => IsHS.vec_add A.2 B.2⟩, fun c A => lp.ext (entry_smul c A.1)⟩
  --> L : Op →ₗ[ℂ] HSMatrix
  --> e : L ∘ₗ S.subtype = { toFun := fun A => IsHS.vec ⋯, map_add' := ⋯, map_smul' := ⋯ }
  exact ⟨L, fun A h => congr($e ⟨A, h⟩)⟩

/-- The entries of a Hilbert-Schmidt operator. To spare ourselves side conditions, we extend this
linear map to all operators, in any way. -/
def hsMatrix : Op →ₗ[ℂ] HSMatrix := exists_flat.choose

theorem inner_hsMatrix (hA : IsHS A) (hB : IsHS B) : ⟪hsMatrix A, hsMatrix B⟫ = hsInner A B :=
  congr(⟪$(exists_flat.choose_spec A hA), $(exists_flat.choose_spec B hB)⟫).trans (hA.inner_vec hB)

theorem norm_hsMatrix (hA : IsHS A) : ‖hsMatrix A‖ = hsNorm A :=
  congr(‖$(exists_flat.choose_spec A hA)‖).trans hA.norm_vec

theorem norm_hsMatrix_le (h : HSLe A a) : ‖hsMatrix A‖ ≤ a := (norm_hsMatrix h.isHS).trans_le h.le

theorem hsInner_sub {C : Op} (hA : IsHS A) (hB : IsHS B) (hC : IsHS C) :
    hsInner A (B - C) = hsInner A B - hsInner A C := by
  rw [← inner_hsMatrix hA (hB.sub hC), map_sub, inner_sub_right, inner_hsMatrix hA hB,
    inner_hsMatrix hA hC]

theorem hsInner_add {C : Op} (hA : IsHS A) (hB : IsHS B) (hC : IsHS C) :
    hsInner A (B + C) = hsInner A B + hsInner A C := by
  rw [← sub_eq_iff_eq_add, ← hsInner_sub hA (hB.add hC) hC, add_sub_cancel_right]

theorem hsInner_mul_left (hA : IsHS A) (hB : IsHS B) (R : Op) :
    hsInner (A * R) B = hsInner A (B * star R) := by
  rw [hsInner, (hA.mul_right R).star.trace_mul_comm hB, star_mul, ← mul_assoc,
    (hB.mul_right _).trace_mul_comm hA.star, hsInner]

theorem hsInner_sandwich (hA : IsHS A) (hB : IsHS B) {G : Op} (hG : star G = G) :
    hsInner (G * A * G) B = hsInner A (G * B * G) := by
  rw [hsInner_mul_left (hA.mul_left G) hB, mul_assoc, hsInner_mul_right A G, hG]

theorem hsLe_half (h : HSLe A a) : HSLe ((2⁻¹ : ℂ) • A) (a / 2) :=
  ⟨h.isHS.smul _, by grw [hsNorm_smul, h.le]; /-> ⊢ ‖2⁻¹‖ * a ≤ a / 2 -/ simp [inv_mul_eq_div]⟩

theorem exists_diagonal :
    ∃ D : Op →ₗ[ℂ] Orbital, ∀ v A, ⟪v, D A⟫ = ⟪hsMatrix (localOp v), hsMatrix A⟫ :=
  let L := (hsMatrix ∘ₗ localOp.toLinearMap).mkContinuous 1 fun v =>
    norm_hsMatrix_le (hsLe_localOp (one_mul ‖v‖).ge)
  ⟨L.adjoint.toLinearMap ∘ₗ hsMatrix, fun _ _ => L.adjoint_inner_right ..⟩

/-- The diagonal of `A P`, divided by the density. It is all that a local field sees of `A`. -/
def diagonal : Op →ₗ[ℂ] Orbital := exists_diagonal.choose

/-- **Taking the diagonal is the adjoint of `localOp`.** -/
theorem inner_diagonal (hA : IsHS A) (v : Orbital) : ⟪v, diagonal A⟫ = hsInner (localOp v) A :=
  (exists_diagonal.choose_spec v A).trans (inner_hsMatrix (isHS_localOp v) hA)

theorem diagonal_eq (hA : IsHS A) (h : ∀ v, hsInner (localOp v) A = ⟪v, w⟫) : diagonal A = w :=
  ext_inner_left ℂ fun v => (inner_diagonal hA v).trans (h v)

theorem norm_diagonal_le (h : HSLe A a) : ‖diagonal A‖ ≤ a := by
  have := norm_hsInner_le_of_le (hsLe_localOp (v := diagonal A) le_rfl) h
  --> this : ‖hsInner (localOp (diagonal A)) A‖ ≤ ‖diagonal A‖ * a
  rw [← inner_diagonal h.isHS, ← inner_self_re_eq_norm, inner_self_eq_norm_sq] at this
  --> this : ‖diagonal A‖ ^ 2 ≤ ‖diagonal A‖ * a
  nlinarith [h.nonneg]

@[simp]
theorem diagonal_localOp (v : Orbital) : diagonal (localOp v) = v :=
  diagonal_eq (isHS_localOp v) (hsInner_localOp · v)

theorem diagonal_mulOp (hu : MemLp u ⊤) (hA : IsHS A) :
    diagonal (mulOp u * A) = mulOp u (diagonal A) := diagonal_eq (hA.mul_left _) fun v => by
  --> ⊢ hsInner (localOp v) (mulOp u * A) = ⟪v, (mulOp u) (diagonal A)⟫
  rw [hsInner_mul_right, star_mulOp hu, ← localOp_mulOp (memLp_conj hu), ← inner_diagonal hA,
    ← inner_star_apply, ← star_mulOp hu, star_star]

theorem diagonal_inversion (hA : IsHS A) :
    diagonal (inversion * A * inversion) = inversion (diagonal A) :=
  diagonal_eq ((hA.mul_left _).mul_right _) fun v => by
    --> ⊢ hsInner (localOp v) (inversion * A * inversion) = ⟪v, inversion (diagonal A)⟫
    rw [← hsInner_sandwich (isHS_localOp v) hA star_inversion, ← localOp_inversion,
      ← inner_diagonal hA, inner_inversion]

/-- The diagonal of an operator of rank one is the product of its two functions. -/
theorem HasValues.diagonal_ketBra (h : HasValues v f) (w : Orbital) :
    HasValues (diagonal (ketBra v w)) fun z => conj (seaValue w z) * f z := by
  convert h.mul (memLp_conj (memLp_seaValue w))
  --> ⊢ diagonal (ketBra v w) = (mulOp fun x => (starRingEnd ℂ) (seaValue w x)) v
  exact diagonal_eq (isHS_ketBra v w) fun x => by
    --> x : Orbital
    --> ⊢ hsInner (localOp x) (ketBra v w) = ⟪x, (mulOp fun x => (starRingEnd ℂ) (seaValue w x)) v⟫
    rw [hsInner_ketBra, localOp_apply, ← inner_star_apply, star_mulOp (memLp_seaValue w)]

/-- `diagonal` agrees with the diagonal of a kernel, as `Upper/Kick/Diagonal.lean` defines it. -/
theorem hasValues_diagonal (hA : IsHS A) (h : HasDiag 1 A f) :
    HasValues (diagonal A) fun z => (ν : ℂ)⁻¹ * f z := by
  obtain ⟨is, r, rows, e⟩ :=
    And.intro (hasValues_orbitalOf ((h.normLe hA.hsLe).memLp.const_mul (ν : ℂ)⁻¹)) h
  --> is : HasValues (orbitalOf fun x => (↑ν)⁻¹ * f x) fun x => (↑ν)⁻¹ * f x;  r : Space → Orbital
  --> rows : HasRows A r;  e : ∀ (t : Space), ⟪r t, fermiVec 1 t⟫ = f t
  convert is
  --> ⊢ diagonal A = orbitalOf fun x => (↑ν)⁻¹ * f x
  refine diagonal_eq hA fun v => ?_
  --> v : Orbital  ⊢ hsInner (localOp v) A = ⟪v, orbitalOf fun x => (↑ν)⁻¹ * f x⟫
  rw [hsInner_eq_integral_rows (isHS_localOp v) hA (hasRows_localOp v) rows, v.inner_eq]
  --> ⊢ ∫ (t : Space), ⟪r t, (starRingEnd ℂ) (v.toFun t) • freeHole t⟫ = ∫ (x : Space), (orbitalOf fun x => (↑ν)⁻¹ * f x).toFun x * (starRingEnd ℂ) (v.toFun x)
  refine integral_congr_ae (is.mono fun z h => ?_)
  --> z : Space
  --> h : (orbitalOf fun x => (↑ν)⁻¹ * f x).toFun z = (fun z => ↑√ν * (fun x => (↑ν)⁻¹ * f x) z) z
  --> ⊢ (fun t => …) z = (fun x => …) z
  beta_reduce at h ⊢
  --> h : (orbitalOf fun x => (↑ν)⁻¹ * f x).toFun z = ↑√ν * ((↑ν)⁻¹ * f z)
  --> ⊢ ⟪r z, (starRingEnd ℂ) (v.toFun z) • freeHole z⟫ = … z * (starRingEnd ℂ) (v.toFun z)
  rw [h, ← e, fermiVec_eq, inner_smul_right, inner_smul_right, ← root_sq]
  --> ⊢ (starRingEnd ℂ) (v.toFun z) * ⟪r z, freeHole z⟫ = ↑√ν * ((↑√ν ^ 2)⁻¹ * (↑√ν * ⟪r z, freeHole z⟫)) * (starRingEnd ℂ) (v.toFun z)
  grind [root_ne_zero]

theorem hasValues_diagonal_proj (hA : IsHS (𝐏 * A)) :
    HasValues (diagonal (𝐏 * A)) fun z => seaValue (A (freeHole z)) z := by
  have h := hasDiag_sandwich (kF := 1) (memLp_top_const 1) A
  --> h : HasDiag 1 ((mulOp fun x => 1) * 𝐏 * A) fun t => 1 * ⟪fermiVec 1 t, A (fermiVec 1 t)⟫
  rw [mulOp_const, one_smul, one_mul] at h
  --> h : HasDiag 1 (𝐏 * A) fun t => 1 * ⟪fermiVec 1 t, A (fermiVec 1 t)⟫
  exact (hasValues_diagonal hA h).congr fun z => by
    --> z : Space  ⊢ (↑ν)⁻¹ * (1 * ⟪fermiVec 1 z, A (fermiVec 1 z)⟫) = seaValue (A (freeHole z)) z
    simp [seaValue, fermiVec_eq]; /-> ⊢ (↑ν)⁻¹ * (↑√ν * (↑√ν * ⟪freeHole z, A (freeHole z)⟫)) = ⟪freeHole z, A (freeHole z)⟫ -/ grind [root_sq, root_ne_zero]

end Jellium.Sharp.Sea

end

end Jellium.Upper.Sharp.Sea.Local

section Jellium.Upper.Sharp.Sea.Panel

/-!
# A basis that respects the Fermi surface

The transforms of our functions have kinks or jumps at whole multiples of the Fermi momentum, and
are smooth in between. So we cut momentum space into shells of width 2, the *panels*, and use
Legendre polynomials on each. Panel 0 is the sea itself, where we use Zernike's polynomials.

Panel `c` has the wave numbers within 1 of `c`, so neighbouring panels overlap. Orbitals use the
even panels, and fields use the odd ones. A partial wave with the profile `p` has the amplitudes
`p(|k|) / |k|` times a spherical harmonic. The factor `1 / |k|` makes the measure for profiles flat.

In the sea, the radial function in space depends only on the level `n = l + 2 j`, and is a multiple
of `jₙ₊₁(r) / r`. The main statements are `inner_basis` and `seaValue_basis`.
-/

open MeasureTheory Real Finset Numerics Jellium.Math Jellium.Kick Jellium.Dipoles
open Complex (I)
open Jellium.Growth (ν ν_pos ν_eq)
open scoped Shortcuts ComplexConjugate ComplexInnerProductSpace

noncomputable section

namespace Jellium.Sharp.Sea

/-- `v` is a superposition of plane waves with the amplitudes `g`. -/
structure HasHat (v : Orbital) (g : Space → ℂ) : Prop where
  integrable : Integrable g
  memLp : MemLp g 2
  is : HasValues v (hat g)

/-- The wave numbers within 1 of `c`. -/
def panel (c : ℕ) : Set ℝ := Set.Ioo (c - 1 : ℕ) (c + 1)

/-- The amplitudes of a partial wave with the profile `p` on panel `c`. -/
def panelHat (c l : ℕ) (m : ℤ) (p : ℝ → ℝ) (k : Space) : ℂ :=
  ((-1) ^ l * (√1.5 / (4 * π)) * ((panel c).indicator p ‖k‖ / ‖k‖) : ℝ) * sphY l m (‖k‖⁻¹ • k)

/-- The partial wave of degree `l` and order `m`, with the profile `p` on panel `c`. -/
def panelVec (c l : ℕ) (m : ℤ) (p : ℝ → ℝ) : Orbital := orbitalOf (hat (panelHat c l m p))

/-- The radial part of `panelVec c l m p` in space, which is a Hankel transform of its profile. -/
def radial (c l : ℕ) (p : ℝ → ℝ) (r : ℝ) : ℝ := √1.5 * ∫ q in panel c, q * p q * bessel l (q * r)

/-- The radial part of the Zernike orbitals of level `n`. -/
def levelRadial (n : ℕ) (r : ℝ) : ℝ := √(6 * n + 9) * (r ^ n * besselRed (n + 1) r)

variable {c c' l l' j j' : ℕ} {m m' : ℤ} {p p' : ℝ → ℝ} {v w : Orbital} {g g' : Space → ℂ} {q : ℝ}

theorem forall_polar {P : Space → Prop} (h : ∀ r : ℝ, 0 ≤ r → ∀ ω : Dir, P (r • ω)) (z : Space) :
    P z :=
  have ⟨ω, e⟩ := exists_dir z
  e ▸ h _ (norm_nonneg z) ω

namespace HasHat

theorem sum {ι : Type*} {s : Finset ι} {V : ι → Orbital} {G : ι → Space → ℂ}
    (h : ∀ i ∈ s, HasHat (V i) (G i)) : HasHat (∑ i ∈ s, V i) fun k => ∑ i ∈ s, G i k :=
  ⟨integrable_finsetSum s fun i hi => (h i hi).integrable,
    memLp_finsetSum s fun i hi => (h i hi).memLp,
    (HasValues.sum fun i hi => (h i hi).is).congr fun z => by
      --> ⊢ ∑ i ∈ s, hat (G i) z = hat (fun k => ∑ i ∈ s, G i k) z
      simp only [hat, mul_sum]
      --> ⊢ ∑ i ∈ s, ∫ (x : Space), fourierWave z x * G i x = ∫ (x : Space), ∑ i ∈ s, fourierWave z x * G i x
      exact (integral_finsetSum s fun i hi => integrable_fourierWave_mul (h i hi).integrable).symm⟩

variable (h : HasHat v g)
include h

theorem smul (a : ℂ) : HasHat (a • v) fun k => a * g k :=
  ⟨h.integrable.const_mul a, h.memLp.const_mul a,
    (h.is.smul a).congr fun z => by simp only [hat, mul_left_comm _ a, integral_const_mul]⟩

theorem unique (h' : HasHat w g') (e : ∀ k, g k = g' k) : v = w :=
  h.is.unique h'.is (by simp [funext e])

theorem bounded : MemLp (hat g) ⊤ :=
  memLp_top_of_bound (continuous_hat h.integrable).aestronglyMeasurable _
    (.of_forall (norm_hat_le g))

/-- Plancherel's theorem. With our units, the constant is the volume of the Fermi ball. -/
theorem inner (h' : HasHat w g') : ⟪v, w⟫ = 4 * π / 3 * ∫ k, conj (g k) * g' k := by
  push_cast [h.is.inner h'.is, integral_conj_hat_mul h.integrable h.memLp h'.integrable h'.memLp,
    ν_eq, Complex.real_smul]
  --> ⊢ 1 / (6 * ↑π ^ 2) * ((2 * ↑π) ^ 3 * ∫ (x : Space), (starRingEnd ℂ) (g x) * g' x) = 4 * ↑π / 3 * ∫ (x : Space), (starRingEnd ℂ) (g x) * g' x
  field

/-- Fourier inversion. -/
theorem hasValues_of_hat {f : Space → ℂ} (hc : Continuous f) (hi : Integrable f)
    (e : ∀ k ≠ 0, hat f (-k) = (2 * π) ^ 3 * g k) : HasValues v f := h.is.congr fun z => by
  --> ⊢ hat g z = f z
  have same : hat (f ∘ (-·)) =ᵐ[volume] fun k => (2 * π) ^ 3 * g k :=
    (volume.ae_ne 0).mono fun k hk => (hat_comp_isometry f (.neg ℝ) k).trans (e k hk)
  simpa [hat, mul_left_comm (fourierWave _ _), integral_const_mul] using
    (integral_congr_ae (same.mono fun k => congrArg (fourierWave z k * ·))).symm.trans
      (hat_hat_of_integrable
        (by fun_prop) hi.comp_neg ((h.integrable.const_mul _).congr same.symm) z)

/-- A sea of any size picks out its own momenta. -/
theorem inner_fermiVec (K : ℝ) (x : Space) :
    ⟪fermiVec K x, v⟫ = √ν * hat ((Metric.ball 0 K).indicator g) x := by
  have hole : HasHat ((√ν : ℂ) • fermiVec K x) (fermiWave K x) :=
    ⟨integrable_fermiWave K x, memLp_fermiWave K x 2,
      (Orbital.toFun_smul ..).trans
        ((toFun_fermiVec K x).mono fun z e => by simp [e, hat_fermiWave])⟩
  have := hole.inner h
  --> this : ⟪↑√ν • fermiVec K x, v⟫ = 4 * ↑π / 3 * ∫ (k : Space), (starRingEnd ℂ) (fermiWave K x k) * g k
  rw [inner_smul_left, Complex.conj_ofReal] at this
  --> this : ↑√ν * ⟪fermiVec K x, v⟫ = 4 * ↑π / 3 * ∫ (k : Space), (starRingEnd ℂ) (fermiWave K x k) * g k
  rw [← mul_right_inj' root_ne_zero, this, ← mul_assoc, ← sq, root_sq, hat, ν_eq]
  --> ⊢ 4 * ↑π / 3 * ∫ (k : Space), (starRingEnd ℂ) (fermiWave K x k) * g k = ↑(1 / (6 * π ^ 2)) * ∫ (x_1 : Space), fourierWave x x_1 * (Metric.ball 0 K).indicator g x_1
  simp only [← integral_const_mul, fermiWave, Set.indicator, fourierWave_comm x]
  --> ⊢ ∫ (a : Space), 4 * ↑π / 3 * ((starRingEnd ℂ) (if a ∈ Metric.ball 0 K then ((2 * π) ^ 3)⁻¹ • fourierWave a (-x) else 0) * g a) = ∫ (a : Space), ↑(1 / (6 * π ^ 2)) * (fourierWave a x * if a ∈ Metric.ball 0 K then g a else 0)
  congr! 2 with k
  --> k : Space
  --> ⊢ 4 * ↑π / 3 * ((starRingEnd ℂ) (if k ∈ Metric.ball 0 K then ((2 * π) ^ 3)⁻¹ • fourierWave k (-x) else 0) * g k) = ↑(1 / (6 * π ^ 2)) * (fourierWave k x * if k ∈ Metric.ball 0 K then g k else 0)
  split_ifs <;> simp [conj_fourierWave, map_ofNat]
  --> h✝ : k ∈ Metric.ball 0 K
  --> ⊢ 4 * ↑π / 3 * (((2 * ↑π) ^ 3)⁻¹ * fourierWave k x * g k) = (↑π ^ 2)⁻¹ * 6⁻¹ * (fourierWave k x * g k)
  field

end HasHat

/-! ### Partial waves -/

theorem panel_subset : panel c ⊆ Set.Ioi 0 := fun _ h => (Nat.cast_nonneg _).trans_lt h.1

theorem measurableSet_panel : MeasurableSet (panel c) := measurableSet_Ioo

theorem integrableOn_panel (hp : Continuous p := by fun_prop) : IntegrableOn p (panel c) :=
  hp.integrableOn_Icc.mono_set Set.Ioo_subset_Icc_self

theorem integral_panel (hc : c ≠ 0) (p : ℝ → ℝ) :
    ∫ q in panel c, p q = 2 * intervalMean fun x => p (c + x) := by
  rw [intervalMean, intervalIntegral.integral_comp_add_left,
    intervalIntegral.integral_of_le (by simp), integral_Ioc_eq_integral_Ioo, panel,
    Nat.cast_pred (by omega)]
  --> ⊢ ∫ (q : ℝ) in Set.Ioo (↑c - 1) (↑c + 1), p q = 2 * ((∫ (t : ℝ) in Set.Ioo (↑c + -1) (↑c + 1), p t ∂volume) / 2)
  ring_nf

theorem radial_neg (r : ℝ) : I ^ l * radial c l p (-r) = conj (I ^ l * radial c l p r) := by
  simp only [radial, mul_neg, bessel_neg, mul_left_comm _ ((-1 : ℝ) ^ l), integral_const_mul,
    map_mul, map_pow, Complex.conj_I, Complex.conj_ofReal]
  --> ⊢ I ^ l * ↑((-1) ^ l * (√1.5 * ∫ (a : ℝ) in panel c, a * p a * bessel l (a * r))) = (-I) ^ l * ↑(√1.5 * ∫ (q : ℝ) in panel c, q * p q * bessel l (q * r))
  push_cast; /-> ⊢ I ^ l * ((-1) ^ l * (↑√1.5 * ↑(∫ (a : ℝ) in panel c, a * p a * bessel l (a * r)))) = (-I) ^ l * (↑√1.5 * ↑(∫ (q : ℝ) in panel c, q * p q * bessel l (q * r))) -/ ring

theorem panelHat_smul (hq : 0 < q) (ω : Dir) :
    panelHat c l m p (q • ω) =
      ((-1) ^ l * (√1.5 / (4 * π)) * ((panel c).indicator p q / q) : ℝ) * sphY l m ω := by
  rw [panelHat, ω.norm_smul, abs_of_pos hq, inv_smul_smul₀ hq.ne']

theorem panelHat_eq_zero {k : Space} (h : ‖k‖ ∉ panel c) : panelHat c l m p k = 0 := by
  simp [panelHat, h]

section

variable (hm : m.natAbs ≤ l) (hp : Continuous p)
include hm hp

/-- A partial wave has the amplitudes that define it. Their pole at the origin is
square-integrable. -/
theorem hasHat_panelVec : HasHat (panelVec c l m p) (panelHat c l m p) := by
  have := hp.measurable.indicator (measurableSet_panel (c := c))
  --> this : Measurable ((panel c).indicator p)
  have pole : MemLp (fun k : Space => (panel c).indicator p ‖k‖ / ‖k‖) 2 := by
    rw [memLp_two_iff_integrable_sq (Measurable.aestronglyMeasurable (by fun_prop)),
      integrable_fun_norm_addHaar _ (f := fun q => ((panel c).indicator p q / q) ^ 2)]
    --> ⊢ IntegrableOn (fun y => y ^ (Module.finrank ℝ Space - 1) • ((panel c).indicator p y / y) ^ 2) (Set.Ioi 0) volume
    exact ((integrableOn_panel (c := c) (hp.pow 2)).integrable_indicator
      measurableSet_panel).integrableOn.congr_fun
      (fun q (hq : 0 < q) => by simp [Set.indicator, div_pow, mul_div_cancel₀, hq.ne'])
      measurableSet_Ioi
  have two : MemLp (panelHat c l m p) 2 := by
    refine (pole.const_mul ((-1) ^ l * (√1.5 / (4 * π)))).of_le_mul (c := √(2 * l + 1))
      (Measurable.aestronglyMeasurable (by unfold panelHat; /-> ⊢ Measurable fun k => ↑((-1) ^ l * (√1.5 / (4 * π)) * ((panel c).indicator p ‖k‖ / ‖k‖)) * sphY l m (‖k‖⁻¹ • k) -/ fun_prop))
      ((volume.ae_ne 0).mono fun k hk => ?_)
    --> k : Space;  hk : k ≠ 0
    --> ⊢ ‖panelHat c l m p k‖ ≤ √(2 * ↑l + 1) * ‖(-1) ^ l * (√1.5 / (4 * π)) * ((panel c).indicator p ‖k‖ / ‖k‖)‖
    exact (norm_mul_le_of_le (Complex.norm_real _).le
      (norm_sphY_le hm (by simp [norm_smul, hk]))).trans_eq (mul_comm ..)
  have one := memLp_one_iff_integrable.1 <| two.mono_exponent_of_measure_support_ne_top
    (fun k hk => panelHat_eq_zero fun h => hk (mem_ball_zero_iff.2 h.2))
    measure_ball_ne_top one_le_two
  --> one : Integrable (panelHat c l m p) volume
  exact ⟨one, two, hasValues_orbitalOf (memLp_hat one two)⟩

/-- A partial wave along a whole line through the origin. -/
theorem hat_panelHat (r : ℝ) (ω : Dir) :
    hat (panelHat c l m p) (r • ω) = I ^ l * radial c l p r * sphY l m ω := by
  rw [hat, (integral_polar (integrable_fourierWave_mul (hasHat_panelVec hm hp).integrable)).2,
    radial, ← Set.inter_eq_right.2 panel_subset, ← setIntegral_indicator measurableSet_panel]
  --> ⊢ (4 * π) • ∫ (r_1 : ℝ) in Set.Ioi 0, r_1 ^ 2 • ∫ (n : Dir), fourierWave (r • ↑ω) (r_1 • ↑n) * panelHat c l m p (r_1 • ↑n) ∂𝕊 = I ^ l * ↑(√1.5 * ∫ (x : ℝ) in Set.Ioi 0, (panel c).indicator (fun q => q * p q * bessel l (q * r)) x ∂volume) * sphY l m ↑ω
  simp only [← integral_const_mul, ← integral_complex_ofReal, ← integral_mul_const]
  --> ⊢ … = ∫ (a : ℝ) in Set.Ioi 0, I ^ l * ↑(√1.5 * (panel c).indicator … a) * sphY l m ↑ω ∂volume
  refine (integral_smul ..).symm.trans (setIntegral_congr_fun measurableSet_Ioi fun q hq => ?_)
  --> q : ℝ;  hq : q ∈ Set.Ioi 0
  --> ⊢ (4 * π) • q ^ 2 • ∫ (n : Dir), fourierWave (r • ↑ω) (q • ↑n) * panelHat c l m p (q • ↑n) ∂𝕊 = I ^ l * ↑(√1.5 * (panel c).indicator … q) * sphY l m ↑ω
  have wave (n : Dir) : fourierWave (r • ω) (q • n) = cis (-(q * r) * inner ℝ ω.1 n) :=
    congrArg cis (by rw [real_inner_smul_left, real_inner_smul_right]; /-> n : Dir  ⊢ -(r * (q * inner ℝ ↑ω ↑n)) = -(q * r) * inner ℝ ↑ω ↑n -/ ring)
  simp only [wave, panelHat_smul hq, mul_left_comm (cis _), integral_const_mul]
  --> ⊢ (4 * π) • q ^ 2 • (↑((-1) ^ l * (√1.5 / (4 * π)) * ((panel c).indicator p q / q)) * ∫ (a : Dir), cis (-(q * r) * inner ℝ ↑ω ↑a) * sphY l m ↑a ∂𝕊) = …
  rw [integral_mul_sphY (f := fun x => cis (-(q * r) * x)) (by fun_prop) hm]
  --> ⊢ (4 * π) • q ^ 2 • (… * ((∫ (c : ℝ), ↑(legendre l c) * cis (-(q * r) * c) ∂heightMeasure) * sphY l m ↑ω)) = …
  push_cast [integral_legendre_mul_cis, bessel_neg, Set.indicator_mul_left _ _ (bessel l <| · * r),
    Set.indicator_mul_right _ _ p, Complex.real_smul]
  --> ⊢ 4 * ↑π * (↑q ^ 2 * ((-1) ^ l * (↑√1.5 / (4 * ↑π)) * (↑((panel c).indicator p q) / ↑q) * (I ^ l * ((-1) ^ l * ↑(bessel l (q * r))) * sphY l m ↑ω))) = I ^ l * (↑√1.5 * (↑q * ↑((panel c).indicator p q) * ↑(bessel l (q * r)))) * sphY l m ↑ω
  rcases neg_one_pow_eq_or ℂ l with e | e <;> rw [e] <;> field

theorem inversion_panelVec : inversion (panelVec c l m p) = (-1 : ℂ) ^ l • panelVec c l m p :=
  have is := (hasHat_panelVec (c := c) hm hp).is
  is.inversion.unique (is.smul _) <| forall_polar fun r _ ω => by
    --> ⊢ hat (panelHat c l m p) (-(r • ↑ω)) = (-1) ^ l * hat (panelHat c l m p) (r • ↑ω)
    rw [← smul_neg, ← coe_neg_sphere, hat_panelHat hm hp, hat_panelHat hm hp, coe_neg_sphere,
      ← neg_one_smul ℝ ω.1, sphY_smul hm]
    --> ⊢ I ^ l * ↑(radial c l p r) * (↑(-1) ^ l * sphY l m ↑ω) = (-1) ^ l * (I ^ l * ↑(radial c l p r) * sphY l m ↑ω)
    push_cast; /-> ⊢ I ^ l * ↑(radial c l p r) * ((-1) ^ l * sphY l m ↑ω) = (-1) ^ l * (I ^ l * ↑(radial c l p r) * sphY l m ↑ω) -/ ring

theorem inner_fermiVec_panelVec (x : Space) :
    ⟪fermiVec (c + 1) x, panelVec c l m p⟫ = √ν * hat (panelHat c l m p) x := by
  rw [(hasHat_panelVec hm hp).inner_fermiVec,
    Set.indicator_eq_self.2 fun k hk => mem_ball_zero_iff.2 (not_imp_comm.1 panelHat_eq_zero hk).2]

theorem seaValue_panelVec : seaValue (panelVec 0 l m p) = hat (panelHat 0 l m p) := funext fun x =>
  mul_left_cancel₀ root_ne_zero <| by simp [← inner_fermiVec_panelVec hm hp, fermiVec_eq, seaValue]

/-- The even panels lie inside the sea or outside it. -/
theorem proj_panelVec (hc : c ≠ 1) :
    𝐏 (panelVec c l m p) = if c = 0 then panelVec c l m p else 0 := by
  split_ifs with h
  --> h : c = 0  ⊢ 𝐏 (panelVec c l m p) = panelVec c l m p
  · exact (hasValues_seaValue _).unique (hasHat_panelVec hm hp).is
      (by simp [h, seaValue_panelVec hm hp])
  --> h : ¬c = 0  ⊢ 𝐏 (panelVec c l m p) = 0
  have : (Metric.ball 0 1).indicator (panelHat c l m p) = 0 :=
    funext fun k => Set.indicator_apply_eq_zero.2 fun hk => panelHat_eq_zero fun mem =>
      (mem.1.trans (mem_ball_zero_iff.1 hk)).not_ge (Nat.one_le_cast.2 (by omega))
  exact (hasValues_seaValue _).unique .zero
    (by simp [seaValue, freeHole, (hasHat_panelVec hm hp).inner_fermiVec, this, hat])

/-- Plancherel's theorem for partial waves. -/
theorem inner_panelVec (hm' : m'.natAbs ≤ l') (hp' : Continuous p') (hc : c % 2 = c' % 2) :
    ⟪panelVec c l m p, panelVec c' l' m' p'⟫ =
      (if c = c' ∧ l = l' ∧ m = m' then (∫ q in panel c, p q * p' q) / 2 else 0 : ℝ) := by
  have := hp.measurable.indicator (measurableSet_panel (c := c))
  --> this : Measurable ((panel c).indicator p)
  have := hp'.measurable.indicator (measurableSet_panel (c := c'))
  --> this : Measurable ((panel c').indicator p')
  rw [(hasHat_panelVec hm hp).inner (hasHat_panelVec hm' hp'),
    integral_separated
      (g := fun q => (q ^ 2)⁻¹ * (panel c ∩ panel c').indicator (fun q => p q * p' q) q)
      (Y := fun ω =>
        (-1) ^ (l + l') * (√1.5 ^ 2 : ℝ) / (4 * π) * (conj (solidY l m ω) * solidY l' m' ω))
      (by unfold panelHat; fun_prop) fun q hq ω hω => ?_]
  --> ⊢ 4 * ↑π / 3 * (↑(∫ (r : ℝ) in Set.Ioi 0, r ^ 2 * ((r ^ 2)⁻¹ * (panel c ∩ panel c').indicator (fun q => p q * p' q) r)) * ∫ (ω : Space), (-1) ^ (l + l') * ↑(√1.5 ^ 2) / (4 * ↑π) * ((starRingEnd ℂ) (solidY l m ω) * solidY l' m' ω) ∂sphereMeasure) = …
  · rw [setIntegral_congr_fun measurableSet_Ioi
        fun q hq => mul_inv_cancel_left₀ (pow_pos hq 2).ne' _,
      setIntegral_indicator (measurableSet_panel.inter measurableSet_panel), ← Set.inter_assoc,
      Set.inter_eq_right.2 panel_subset, integral_const_mul, integral_conj_solidY_mul hm hm',
      sq_sqrt (by norm_num)]
    --> ⊢ 4 * ↑π / 3 * (↑(∫ (x : ℝ) in panel c ∩ panel c', p x * p' x ∂volume) * ((-1) ^ (l + l') * ↑1.5 / (4 * ↑π) * if l = l' ∧ m = m' then 1 else 0)) = …
    rcases eq_or_ne c c' with rfl | ne
    --> hc : c % 2 = c % 2;  this : Measurable ((panel c).indicator p')
    --> ⊢ 4 * ↑π / 3 * (↑(∫ (x : ℝ) in panel c ∩ panel c, p x * p' x ∂volume) * …) = ↑(if c = c ∧ l = l' ∧ m = m' then … else 0)
    · by_cases e : l = l' ∧ m = m' <;> simp [e]; /-> e : l = l' ∧ m = m'  ⊢ 4 * ↑π / 3 * (↑(∫ (x : ℝ) in panel c, p x * p' x ∂volume) * (1.5 / (4 * ↑π))) = ↑(∫ (x : ℝ) in panel c, p x * p' x) / 2 -/ field
    --> ne : c ≠ c'
    · rw [panel, panel, Set.Ioo_inter_Ioo, Set.Ioo_eq_empty (by norm_cast; omega)]; /-> ⊢ 4 * ↑π / 3 * (↑(∫ (x : ℝ) in ∅, p x * p' x ∂volume) * …) = ↑(if c = c' ∧ l = l' ∧ m = m' then (∫ (q : ℝ) in Set.Ioo (↑(c - 1)) (↑c + 1), p q * p' q) / 2 else 0) -/ simp [ne]
  --> q : ℝ;  hq : q > 0;  ω : Space;  hω : ‖ω‖ = 1
  --> ⊢ (starRingEnd ℂ) (panelHat c l m p (q • ω)) * panelHat c' l' m' p' (q • ω) = ↑((q ^ 2)⁻¹ * (panel c ∩ panel c').indicator (fun q => p q * p' q) q) * ((-1) ^ (l + l') * ↑(√1.5 ^ 2) / (4 * ↑π) * ((starRingEnd ℂ) (solidY l m ω) * solidY l' m' ω))
  · lift ω to Dir using mem_sphere_zero_iff_norm.2 hω
    --> ω : Dir;  hω : ‖↑ω‖ = 1
    --> ⊢ (starRingEnd ℂ) (panelHat c l m p (q • ↑ω)) * panelHat c' l' m' p' (q • ↑ω) = … * (… * ((starRingEnd ℂ) (solidY l m ↑ω) * solidY l' m' ↑ω))
    rw [panelHat_smul hq, panelHat_smul hq, map_mul, Complex.conj_ofReal, mul_mul_mul_comm]
    --> ⊢ ↑((-1) ^ l * (√1.5 / (4 * π)) * ((panel c).indicator p q / q)) * ↑((-1) ^ l' * (√1.5 / (4 * π)) * ((panel c').indicator p' q / q)) * ((starRingEnd ℂ) (sphY l m ↑ω) * sphY l' m' ↑ω) = …
    push_cast [conj_sphY_mul_eq, Set.inter_indicator_mul, Complex.real_smul]
    --> ⊢ (-1) ^ l * (↑√1.5 / (4 * ↑π)) * (↑((panel c).indicator p q) / ↑q) * ((-1) ^ l' * (↑√1.5 / (4 * ↑π)) * (↑((panel c').indicator p' q) / ↑q)) * (4 * ↑π * …) = (↑q ^ 2)⁻¹ * (↑((panel c).indicator p q) * ↑((panel c').indicator p' q)) * ((-1) ^ (l + l') * ↑√1.5 ^ 2 / (4 * ↑π) * ((starRingEnd ℂ) (solidY l m ↑ω) * solidY l' m' ↑ω))
    field

end

/-! ### The basis -/

/-- The function of panel `c`, degree `l`, term `j` and order `m`. -/
def basis (c l j : ℕ) (m : ℤ) : Orbital := panelVec c l m (sea_profile c l j)

theorem profile_eq (h : c ≠ 0) : sea_profile c l j q = zonal j (q - c) := by
  simp [sea_profile, h, sea_zonal_eq]

@[fun_prop]
theorem continuous_profile : Continuous (sea_profile c l j) :=
  .if_const _ (by fun_prop) (by rw [sea_zonal_eq]; /-> ⊢ Continuous fun a => zonal j (a - ↑c) -/ fun_prop)

/-- Jacobi's coefficients solve the recurrence of Bessel functions. -/
theorem sum_jacobi {N : ℕ} (h : j < N) (r : ℝ) :
    ∑ i ∈ range N, sea_jacobi l j i * besselRed (l + i + 1) r =
      (-r ^ 2) ^ j * besselRed (l + 2 * j + 1) r := by
  induction j generalizing l N <;> obtain ⟨N, rfl⟩ := Nat.exists_eq_add_one.2 h.pos
  --> h : 0 < N + 1
  --> ⊢ ∑ i ∈ range (N + 1), sea_jacobi l 0 i * besselRed (l + i + 1) r = (-r ^ 2) ^ 0 * besselRed (l + 2 * 0 + 1) r
  · simp [sum_range_succ', sea_jacobi, prod_range_succ']
  --> a✝ : ∀ {l N : ℕ}, n✝ < N → ∑ i ∈ range N, sea_jacobi l n✝ i * besselRed (l + i + 1) r = (-r ^ 2) ^ n✝ * besselRed (l + 2 * n✝ + 1) r
  --> h : n✝ + 1 < N + 1
  --> ⊢ ∑ i ∈ range (N + 1), sea_jacobi l (n✝ + 1) i * besselRed (l + i + 1) r = (-r ^ 2) ^ (n✝ + 1) * besselRed (l + 2 * (n✝ + 1) + 1) r
  rename_i j ih
  --> ih : ∀ {l N : ℕ}, j < N → ∑ i ∈ range N, sea_jacobi l j i * besselRed (l + i + 1) r = (-r ^ 2) ^ j * besselRed (l + 2 * j + 1) r
  --> h : j + 1 < N + 1
  --> ⊢ ∑ i ∈ range (N + 1), sea_jacobi l (j + 1) i * besselRed (l + i + 1) r = (-r ^ 2) ^ (j + 1) * besselRed (l + 2 * (j + 1) + 1) r
  have step (i) : sea_jacobi l (j + 1) (i + 1) =
      sea_jacobi l j (i + 1) - (2 * l + 4 * j + 5) * sea_jacobi (l + 1) j i := by
    simp only [sea_jacobi, prod_div_distrib, prod_mul_distrib]
    --> ⊢ ((∏ x ∈ range (i + 1), (↑x - ↑(j + 1))) * ∏ x ∈ range (i + 1), (2 * ↑(l + (j + 1) + x) + 3)) / ∏ x ∈ range (i + 1), ↑(x + 1) = ((∏ x ∈ range (i + 1), (↑x - ↑j)) * ∏ x ∈ range (i + 1), (2 * ↑(l + j + x) + 3)) / ∏ x ∈ range (i + 1), ↑(x + 1) - (2 * ↑l + 4 * ↑j + 5) * (((∏ x ∈ range i, (↑x - ↑j)) * ∏ x ∈ range i, (2 * ↑(l + 1 + j + x) + 3)) / ∏ x ∈ range i, ↑(x + 1))
    rw [prod_range_succ', prod_range_succ, prod_range_succ, prod_range_succ, prod_range_succ']
    --> ⊢ (∏ k ∈ range i, (↑(k + 1) - ↑(j + 1))) * (↑0 - ↑(j + 1)) * ((∏ x ∈ range i, (2 * ↑(l + (j + 1) + x) + 3)) * (2 * ↑(l + (j + 1) + i) + 3)) / ((∏ x ∈ range i, ↑(x + 1)) * ↑(i + 1)) = (∏ x ∈ range i, (↑x - ↑j)) * (↑i - ↑j) * ((∏ k ∈ range i, (2 * ↑(l + j + (k + 1)) + 3)) * (2 * ↑(l + j + 0) + 3)) / ((∏ x ∈ range i, ↑(x + 1)) * ↑(i + 1)) - …
    simp only [add_assoc, add_comm 1, Nat.cast_succ, add_sub_add_right_eq_sub]
    push_cast; field
  obtain ⟨e, e'⟩ := And.intro (@ih l (N + 1) (by omega)) (@ih (l + 1) N (by omega))
  --> e : ∑ i ∈ range (N + 1), sea_jacobi l j i * besselRed (l + i + 1) r = (-r ^ 2) ^ j * besselRed (l + 2 * j + 1) r
  --> e' : ∑ i ∈ range N, sea_jacobi (l + 1) j i * besselRed (l + 1 + i + 1) r = (-r ^ 2) ^ j * besselRed (l + 1 + 2 * j + 1) r
  simp only [sum_range_succ', step, sub_mul, sum_sub_distrib, mul_assoc, ← mul_sum,
    show ∀ j, sea_jacobi l j 0 = 1 from fun _ => rfl] at e ⊢
  --> e : ∑ k ∈ range N, sea_jacobi l j (k + 1) * besselRed (l + (k + 1) + 1) r + 1 * besselRed (l + 0 + 1) r = …
  --> ⊢ ∑ x ∈ range N, sea_jacobi l j (x + 1) * besselRed (l + (x + 1) + 1) r - (2 * ↑l + 4 * ↑j + 5) * ∑ i ∈ range N, sea_jacobi (l + 1) j i * besselRed (l + (i + 1) + 1) r + 1 * besselRed (l + 0 + 1) r = …
  rw [besselRed_recurrence (l + 2 * j + 1)] at e
  --> e : … = (-r ^ 2) ^ j * ((2 * ↑(l + 2 * j + 1) + 3) * besselRed (l + 2 * j + 1 + 1) r - r ^ 2 * besselRed (l + 2 * j + 1 + 2) r)
  simp only [add_right_comm l 1, ← add_assoc, mul_add_one] at e e' ⊢
  --> e : ∑ x ∈ range N, sea_jacobi l j (x + 1) * besselRed (l + x + 1 + 1) r + 1 * besselRed (l + 0 + 1) r = …
  --> e' : ∑ x ∈ range N, sea_jacobi (l + 1) j x * besselRed (l + x + 1 + 1) r = (-r ^ 2) ^ j * besselRed (l + 2 * j + 1 + 1) r
  --> ⊢ ∑ x ∈ range N, sea_jacobi l j (x + 1) * besselRed (l + x + 1 + 1) r - (2 * ↑l + 4 * ↑j + 5) * ∑ x ∈ range N, sea_jacobi (l + 1) j x * besselRed (l + x + 1 + 1) r + 1 * besselRed (l + 0 + 1) r = (-r ^ 2) ^ (j + 1) * besselRed (l + 2 * j + 2 + 1) r
  push_cast at e
  --> e : … = (-r ^ 2) ^ j * ((2 * (↑l + 2 * ↑j + 1) + 3) * besselRed (l + 2 * j + 1 + 1) r - …)
  linear_combination e - (2 * l + 4 * j + 5) * e'

/-- Zernike's polynomials in space, by Sonine's integral. -/
theorem radial_zero (l j : ℕ) (r : ℝ) :
    radial 0 l (sea_profile 0 l j) r = (-1) ^ j * levelRadial (l + 2 * j) r := by
  calc _ =
      √1.5 * √(4 * (l + 2 * j : ℕ) + 6) * r ^ l * ((-r ^ 2) ^ j * besselRed (l + 2 * j + 1) r) := ?_
    _ = _ := by rw [← sqrt_mul (by norm_num), levelRadial]; /-> ⊢ √(1.5 * (4 * ↑(l + 2 * j) + 6)) * r ^ l * … = (-1) ^ j * (√(6 * ↑(l + 2 * j) + 9) * (r ^ (l + 2 * j) * besselRed (l + 2 * j + 1) r)) -/ ring_nf
  --> ⊢ radial 0 l (sea_profile 0 l j) r = √1.5 * √(4 * ↑(l + 2 * j) + 6) * r ^ l * ((-r ^ 2) ^ j * besselRed (l + 2 * j + 1) r)
  simp only [← sum_jacobi j.lt_add_one, radial, sea_profile, ite_true, mul_sum, sum_mul]
  --> ⊢ √1.5 * ∫ (q : ℝ) in panel 0, ∑ i ∈ range (j + 1), q * (√(4 * ↑(l + 2 * j) + 6) * q ^ (l + 1) * (sea_jacobi l j i * ((1 - q ^ 2) / 2) ^ i / ↑i.factorial)) * bessel l (q * r) = ∑ i ∈ range (j + 1), … * (sea_jacobi l j i * besselRed (l + i + 1) r)
  rw [integral_finsetSum _ fun _ _ => integrableOn_panel, mul_sum]
  --> ⊢ ∑ i ∈ range (j + 1), √1.5 * ∫ (a : ℝ) in panel 0, a * (√(4 * ↑(l + 2 * j) + 6) * a ^ (l + 1) * (sea_jacobi l j i * ((1 - a ^ 2) / 2) ^ i / ↑i.factorial)) * bessel l (a * r) = …
  congr! 1 with i
  --> i : ℕ;  a✝ : i ∈ range (j + 1)
  --> ⊢ √1.5 * ∫ (a : ℝ) in panel 0, a * (√(4 * ↑(l + 2 * j) + 6) * a ^ (l + 1) * (sea_jacobi l j i * ((1 - a ^ 2) / 2) ^ i / ↑i.factorial)) * bessel l (a * r) = √1.5 * √(4 * ↑(l + 2 * j) + 6) * r ^ l * (sea_jacobi l j i * besselRed (l + i + 1) r)
  rw [← (inv_mul_eq_iff_eq_mul₀ (by positivity)).2 (integral_sonine l i r),
    intervalIntegral.integral_of_le zero_le_one, integral_Ioc_eq_integral_Ioo]
  --> ⊢ … = … * (sea_jacobi l j i * ((2 ^ i * ↑i.factorial)⁻¹ * ∫ (t : ℝ) in Set.Ioo 0 1, (1 - t ^ 2) ^ i * (t ^ (2 * l + 2) * besselRed l (t * r)) ∂volume))
  simp only [← integral_const_mul, show panel 0 = .Ioo 0 1 by simp [panel], bessel, div_pow]
  --> ⊢ ∫ (a : ℝ) in Set.Ioo 0 1, √1.5 * (a * (… * (sea_jacobi l j i * ((1 - a ^ 2) ^ i / 2 ^ i) / ↑i.factorial)) * ((a * r) ^ l * besselRed l (a * r))) = ∫ (a : ℝ) in Set.Ioo 0 1, … * (sea_jacobi l j i * ((2 ^ i * ↑i.factorial)⁻¹ * ((1 - a ^ 2) ^ i * (a ^ (2 * l + 2) * besselRed l (a * r))))) ∂volume
  congr! 2; /-> ⊢ √1.5 * (x✝ * (√(4 * ↑(l + 2 * j) + 6) * x✝ ^ (l + 1) * (sea_jacobi l j i * ((1 - x✝ ^ 2) ^ i / 2 ^ i) / ↑i.factorial)) * ((x✝ * r) ^ l * besselRed l (x✝ * r))) = … * (sea_jacobi l j i * ((2 ^ i * ↑i.factorial)⁻¹ * ((1 - x✝ ^ 2) ^ i * (x✝ ^ (2 * l + 2) * besselRed l (x✝ * r))))) -/ field

theorem sea_zernike_eq (hq : 0 < q) (n : ℕ) : sea_zernike n q = levelRadial n q := by
  rw [sea_zernike, up_bessel_eq hq, bessel, levelRadial]; /-> ⊢ √(6 * ↑n + 9) * (q ^ (n + 1) * besselRed (n + 1) q) / q = √(6 * ↑n + 9) * (q ^ n * besselRed (n + 1) q) -/ field

variable (hm : m.natAbs ≤ l)
include hm

theorem hasHat_basis : HasHat (basis c l j m) (panelHat c l m (sea_profile c l j)) :=
  hasHat_panelVec hm continuous_profile

theorem proj_basis : 𝐏 (basis 0 l j m) = basis 0 l j m :=
  proj_panelVec hm continuous_profile zero_ne_one

theorem inversion_basis : inversion (basis c l j m) = (-1 : ℂ) ^ l • basis c l j m :=
  inversion_panelVec hm continuous_profile

/-- The orbitals of the sea in space. -/
theorem seaValue_basis (r : ℝ) (ω : Dir) :
    seaValue (basis 0 l j m) (r • ω) =
      I ^ (l + 2 * j) * levelRadial (l + 2 * j) r * sphY l m ω := by
  simp [basis, seaValue_panelVec hm continuous_profile, hat_panelHat hm continuous_profile,
    radial_zero, pow_add, pow_mul, mul_assoc]

/-- On panel 0, the basis consists of Zernike's orbitals, with phases that will make our matrices
real. -/
theorem basis_eq_zernike : basis 0 l j m = I ^ (l + 2 * j) • zernike j l m := by
  rw [← proj_basis hm, ← fermiProj_zernike]
  --> ⊢ 𝐏 (basis 0 l j m) = I ^ (l + 2 * j) • 𝐏 (zernike j l m)
  refine (hasValues_seaValue _).unique ((hasValues_seaValue _).smul _)
    (forall_polar fun r hr ω => ?_)
  --> r : ℝ;  hr : 0 ≤ r;  ω : Dir
  --> ⊢ seaValue (basis 0 l j m) (r • ↑ω) = I ^ (l + 2 * j) * seaValue (zernike j l m) (r • ↑ω)
  have : √(2 * (2 * (l + 2 * j) + 3) / π) = √ν * (√(6 * (l + 2 * j) + 9) * √(4 * π)) := by
    rw [← sqrt_mul (by positivity), ← sqrt_mul ν_pos.le, ν_eq]; congr 1; /-> ⊢ 2 * (2 * (↑l + 2 * ↑j) + 3) / π = 1 / (6 * π ^ 2) * ((6 * (↑l + 2 * ↑j) + 9) * (4 * π)) -/ field
  rw [seaValue_basis hm, seaValue, freeHole, inner_smul_left, inner_fermiVec_zernike hm, zernikeFun,
    this]
  --> ⊢ I ^ (l + 2 * j) * ↑(levelRadial (l + 2 * j) r) * sphY l m ↑ω = I ^ (l + 2 * j) * ((starRingEnd ℂ) (↑√(fermiKernel 1 0))⁻¹ * (↑(√ν * (√(6 * (↑l + 2 * ↑j) + 9) * √(4 * π))) * (↑(‖r • ↑ω‖ ^ (2 * j) * besselRed (l + 2 * j + 1) ‖r • ↑ω‖) * solidY l m (r • ↑ω))))
  push_cast [ω.norm_smul, abs_of_nonneg hr, solidY_smul hm, levelRadial, sphY, map_inv₀,
    Complex.conj_ofReal]
  --> ⊢ I ^ (l + 2 * j) * (↑√(6 * (↑l + 2 * ↑j) + 9) * (↑r ^ (l + 2 * j) * ↑(besselRed (l + 2 * j + 1) r))) * (↑√(4 * π) * solidY l m ↑ω) = I ^ (l + 2 * j) * ((↑√(fermiKernel 1 0))⁻¹ * (↑√ν * (↑√(6 * (↑l + 2 * ↑j) + 9) * ↑√(4 * π)) * (↑r ^ (2 * j) * ↑(besselRed (l + 2 * j + 1) r) * (↑r ^ l * solidY l m ↑ω))))
  grind [root_ne_zero]

/-- **The functions on every other panel are orthonormal.** -/
theorem inner_basis (hm' : m'.natAbs ≤ l') (hc : c % 2 = c' % 2) :
    ⟪basis c l j m, basis c' l' j' m'⟫ = if (c = c' ∧ l = l' ∧ m = m') ∧ j = j' then 1 else 0 := by
  by_cases sea : c = 0 ∧ c' = 0
  --> sea : c = 0 ∧ c' = 0
  · simp +contextual [sea, basis_eq_zernike, hm, hm', inner_zernike, ← mul_pow]
  --> sea : ¬(c = 0 ∧ c' = 0)
  rw [basis, basis, inner_panelVec hm continuous_profile hm' continuous_profile hc]
  --> ⊢ ↑(if c = c' ∧ l = l' ∧ m = m' then (∫ (q : ℝ) in panel c, sea_profile c l j q * sea_profile c' l' j' q) / 2 else 0) = …
  by_cases e : c = c' ∧ l = l' ∧ m = m'
  --> e : c = c' ∧ l = l' ∧ m = m'
  · simp [e, integral_panel, profile_eq, show c' ≠ 0 by omega, intervalMean_zonal_mul, ite_div,
      apply_ite Complex.ofReal]
  --> e : ¬(c = c' ∧ l = l' ∧ m = m')
  · simp [e]

end Jellium.Sharp.Sea

end

end Jellium.Upper.Sharp.Sea.Panel

section Jellium.Upper.Sharp.Sea.Lens

/-!
# The product of two orbitals of the sea

In momentum space it is an integral over the lens in which two Fermi balls overlap. For Zernike
orbitals this is a *polynomial* in the wave number. So we can pass between matrices and fields
exactly, with no grid in space, and however slowly the fields decay.

Along a line through the origin, an orbital is the transform of a Legendre polynomial. Hence a
product is that of a convolution, and it only remains to average over the lines.

`n` and `o` are the levels of the two orbitals, `l` and `k` their degrees, and `L` a degree of the
product. The main statements are `diagonal_ketBra_basis` and, for the checker's coefficients,
`lensVec_eq`.
-/

open MeasureTheory Real Finset Numerics Jellium.Math Jellium.Kick Jellium.Dipoles
open Complex (I)
open Jellium.Growth (ν ν_pos ν_eq)
open scoped Shortcuts ComplexConjugate ComplexInnerProductSpace FourierTransform

noncomputable section

namespace Jellium.Sharp.Sea

/-- The convolution of the Legendre polynomials of two levels, at `1 + x`. -/
def legendreConv (n o : ℕ) (x : ℝ) : ℝ :=
  (1 - x) * intervalMean fun y =>
    zonal (n + 1) ((1 + x + (1 - x) * y) / 2) * zonal (o + 1) ((1 + x - (1 - x) * y) / 2)

/-- The profile of partial wave `L` in a product of orbitals of these levels. -/
def lens (n o L : ℕ) (q : ℝ) : ℝ :=
  -√1.5 * intervalMean fun y =>
    legendre L ((1 + y) / 2) * (q * legendreConv n o (q * ((1 + y) / 2) - 1))

/-- Partial wave `L` in a product of orbitals of the levels `n` and `o`, without Gaunt's
coefficient. -/
def lensVec (n o L : ℕ) : Orbital := panelVec 1 L 0 (lens n o L)

/-- The transform along a line. -/
def lineHat (f : ℝ → ℂ) (r : ℝ) : ℂ := ∫ t, f t * cis (r * t)

/-- The product of the radial functions of two levels, times `r²` and their phases. -/
def levelPair (n o : ℕ) (r : ℝ) : ℂ := I ^ (n + o) * (r ^ 2 * levelRadial n r * levelRadial o r)

variable {n o l k i j L N : ℕ} {m : ℤ} {q : ℝ}

/-! ### The polynomials -/

theorem lensVec_comm : lensVec n o = lensVec o n := by
  have : legendreConv n o = legendreConv o n := funext fun x => by
    --> x : ℝ  ⊢ legendreConv n o x = legendreConv o n x
    rw [legendreConv, legendreConv, ← intervalMean_comp_neg]; congr 2; ext; /-> ⊢ zonal (n + 1) ((1 + x + (1 - x) * -x✝) / 2) * zonal (o + 1) ((1 + x - (1 - x) * -x✝) / 2) = zonal (o + 1) ((1 + x + (1 - x) * x✝) / 2) * zonal (n + 1) ((1 + x - (1 - x) * x✝) / 2) -/ ring_nf
  unfold lensVec lens; /-> ⊢ (fun L => panelVec 1 L 0 fun q => -√1.5 * intervalMean fun y => legendre L ((1 + y) / 2) * (q * legendreConv n o (q * ((1 + y) / 2) - 1))) = fun L => panelVec 1 L 0 fun q => -√1.5 * intervalMean fun y => legendre L ((1 + y) / 2) * (q * legendreConv o n (q * ((1 + y) / 2) - 1)) -/ rw [this]

theorem isPolynomial_zonals {f g : ℝ → ℝ} (hf : IsPolynomial 1 f := by exact .linear _)
    (hg : IsPolynomial 1 g := by exact .linear _) :
    IsPolynomial (n + o) fun x => zonal n (f x) * zonal o (g x) :=
  ((isPolynomial_zonal n).comp hf).mul ((isPolynomial_zonal o).comp hg)

theorem isPolynomial_legendreConv (n o : ℕ) :
    IsPolynomial (1 + (n + 1 + (o + 1))) (legendreConv n o) :=
  .mul (.linear _) (.intervalMean (fun _ => isPolynomial_zonals) fun _ => isPolynomial_zonals)

theorem isPolynomial_slant (n o L : ℕ) (q : ℝ) :
    IsPolynomial (L + (1 + (n + 1 + (o + 1)))) fun y =>
      legendre L ((1 + y) / 2) * (q * legendreConv n o (q * ((1 + y) / 2) - 1)) :=
  ((isPolynomial_legendre L).comp (.linear _)).mul
    (((isPolynomial_legendreConv n o).comp (.linear _)).const_mul q)

theorem isPolynomial_lens (n o L : ℕ) : IsPolynomial (1 + (1 + (n + 1 + (o + 1)))) (lens n o L) :=
  .const_mul (.intervalMean
    (fun _ => .const_mul (.mul (.linear _) ((isPolynomial_legendreConv n o).comp (.linear _))) _)
    (isPolynomial_slant n o L)) _

theorem hasHat_lensVec : HasHat (lensVec n o L) (panelHat 1 L 0 (lens n o L)) :=
  hasHat_panelVec L.zero_le (isPolynomial_lens n o L).continuous

/-- A partial wave with a polynomial profile is a finite table. -/
theorem _root_.Jellium.Math.IsPolynomial.panelVec_eq {p : ℝ → ℝ}
    (h : IsPolynomial n p) (hn : n < N) :
    panelVec 1 L 0 p =
      ∑ j ∈ range N, (Math.intervalMean fun x => zonal j x * p (1 + x) : ℂ) • basis 1 L j 0 := by
  refine (hasHat_panelVec L.zero_le h.continuous).unique
    (.sum fun j _ => (hasHat_basis L.zero_le).smul _) fun k => ?_
  --> k : Space
  --> ⊢ panelHat 1 L 0 p k = ∑ i ∈ range N, ↑(intervalMean fun x => zonal i x * p (1 + x)) * panelHat 1 L 0 (sea_profile 1 L i) k
  by_cases on : ‖k‖ ∈ panel 1
  swap
  --> on : ‖k‖ ∉ panel 1
  simp only [panelHat_eq_zero on, mul_zero, sum_const_zero]
  --> on : ‖k‖ ∈ panel 1
  have := (h.comp (.linear (1 + ·))).expand (x := ‖k‖ - 1) hn (by simpa using on.2.le)
  --> this : p (1 + (‖k‖ - 1)) = ∑ l ∈ range N, (intervalMean fun y => zonal l y * p (1 + y)) * zonal l (‖k‖ - 1)
  rw [add_sub_cancel] at this
  --> this : p ‖k‖ = ∑ l ∈ range N, (intervalMean fun y => zonal l y * p (1 + y)) * zonal l (‖k‖ - 1)
  rw [panelHat, Set.indicator_of_mem on, this, sum_div, mul_sum, Complex.ofReal_sum, sum_mul]
  --> ⊢ ∑ i ∈ range N, ↑((-1) ^ L * (√1.5 / (4 * π)) * ((intervalMean fun y => zonal i y * p (1 + y)) * zonal i (‖k‖ - 1) / ‖k‖)) * sphY L 0 (‖k‖⁻¹ • k) = …
  exact sum_congr rfl fun j _ => by simp [panelHat, on, profile_eq]; /-> j : ℕ;  x✝ : j ∈ range N  ⊢ (-1) ^ L * (↑√1.5 / (4 * ↑π)) * (↑(intervalMean fun y => zonal j y * p (1 + y)) * ↑(zonal j (‖k‖ - 1)) / ↑‖k‖) * sphY L 0 (‖k‖⁻¹ • k) = ↑(intervalMean fun y => zonal j y * p (1 + y)) * ((-1) ^ L * (↑√1.5 / (4 * ↑π)) * (↑(zonal j (‖k‖ - 1)) / ↑‖k‖) * sphY L 0 (‖k‖⁻¹ • k)) -/ ring

/-- Interpolation turns the exact rule for a product into a shorter one for its second factor. -/
theorem _root_.Jellium.Math.IsPolynomial.intervalMean_mul {f g : ℝ → ℝ} (hg : IsPolynomial k g)
    (hf : IsPolynomial n f) (lt : k < sea_nodes 0 ∧ n < sea_nodes 0 := by grind [sea_nodes]) :
    Math.intervalMean (fun x => g x * f x) = ∑ a ∈ range (sea_nodes 0),
      (∑ b ∈ range (sea_nodes 1), sea_weight 1 b * g (sea_node 1 b) * sea_interpolant a b) *
        f (sea_node 0 a) := by
  rw [← (hg.mul hf).fejer (N := sea_nodes 1) (by grind [sea_nodes])]
  --> ⊢ ∑ b ∈ range (sea_nodes 1), sea_fejer (sea_nodes 1) b * (g (cos (sea_angle (sea_nodes 1) b)) * f (cos (sea_angle (sea_nodes 1) b))) = …
  simp only [sum_mul]
  --> ⊢ … = ∑ x ∈ range (sea_nodes 0), ∑ i ∈ range (sea_nodes 1), sea_weight 1 i * g (sea_node 1 i) * sea_interpolant x i * f (sea_node 0 x)
  rw [sum_comm]
  --> ⊢ … = ∑ y ∈ range (sea_nodes 1), ∑ x ∈ range (sea_nodes 0), sea_weight 1 y * g (sea_node 1 y) * sea_interpolant x y * f (sea_node 0 x)
  congr! 1 with b
  --> b : ℕ;  a✝ : b ∈ range (sea_nodes 1)
  --> ⊢ … = ∑ x ∈ range (sea_nodes 0), sea_weight 1 b * g (sea_node 1 b) * sea_interpolant x b * f (sea_node 0 x)
  rw [hf.interpolate lt.2 (cos_mem_Icc _)]
  --> ⊢ sea_fejer (sea_nodes 1) b * (g (cos (sea_angle (sea_nodes 1) b)) * ∑ i ∈ range (sea_nodes 0), (∑ b ∈ range (sea_nodes 0), sea_share (sea_nodes 0) i b * f (cos (sea_angle (sea_nodes 0) b))) * cos (↑i * arccos (cos (sea_angle (sea_nodes 1) b)))) = …
  simp only [sea_interpolant, sea_weight, sea_node, sea_node_share, arccos, mul_sum, sum_mul]
  rw [sum_comm]; congr! 2; ring

theorem slant_mem (a b : ℝ) : (1 + cos a) * ((1 + cos b) / 2) - 1 ∈ Set.Icc (-1) 1 := by
  constructor <;> nlinarith [neg_one_le_cos a, cos_le_one a, neg_one_le_cos b, cos_le_one b]

theorem sea_slant_zonal_eq (h : l < sea_most_terms) (b a : ℕ) :
    sea_slant_zonal l b a = zonal l (1 - (1 + sea_node 0 a) * ((1 + sea_node 0 b) / 2)) := by
  rw [← neg_sub, zonal_neg, sea_node, sea_node,
    (isPolynomial_zonal l).chebyshev (k := sea_nodes 1)
      (lt_add_one l) (by grind [sea_nodes]) (slant_mem ..), ← sea_zonal_eq]
  --> ⊢ sea_slant_zonal l b a = (-1) ^ l * ∑ i ∈ range (l + 1), (∑ b ∈ range (sea_nodes 1), sea_share (sea_nodes 1) i b * sea_zonal l (cos (sea_angle (sea_nodes 1) b))) * cos (↑i * arccos ((1 + cos (sea_angle (sea_nodes 0) a)) * ((1 + cos (sea_angle (sea_nodes 0) b)) / 2) - 1))
  rfl

section

variable (ho : o ≤ n) (hn : n + o + 4 < sea_most_terms) (hL : L ≤ sea_most_terms)
include ho hn

/-- The checker has the Chebyshev series of the folded polynomials. -/
theorem legendreConv_eq (hq : q ∈ Set.Icc (-1) 1) :
    legendreConv n o q = ∑ i ∈ range (n + o + 4), sea_fold n o i * cos (i * arccos q) := by
  have (a) (ha : a ∈ range (sea_nodes 0)) :
      sea_fold_value n o a = legendreConv n o (sea_node 0 a) := by
    rw [legendreConv,
      ← IsPolynomial.fejer (N := sea_nodes 0) isPolynomial_zonals (by grind [sea_nodes])]
    --> ⊢ sea_fold_value n o a = (1 - sea_node 0 a) * ∑ b ∈ range (sea_nodes 0), sea_fejer (sea_nodes 0) b * (zonal (n + 1) ((1 + sea_node 0 a + (1 - sea_node 0 a) * cos (sea_angle (sea_nodes 0) b)) / 2) * zonal (o + 1) ((1 + sea_node 0 a - (1 - sea_node 0 a) * cos (sea_angle (sea_nodes 0) b)) / 2))
    simp (disch := omega) only [sea_fold_value, ho, ite_true, sea_slant_zonal_eq]
    --> ⊢ (1 - sea_node 0 a) * ∑ x ∈ range (sea_nodes 0), sea_weight 0 x * zonal (n + 1) (1 - (1 + sea_node 0 (sea_opposite x)) * ((1 + sea_node 0 (sea_opposite a)) / 2)) * zonal (o + 1) (1 - (1 + sea_node 0 x) * ((1 + sea_node 0 (sea_opposite a)) / 2)) = …
    congr! 2 with b hb
    --> b : ℕ;  hb : b ∈ range (sea_nodes 0)
    --> ⊢ sea_weight 0 b * zonal (n + 1) (1 - (1 + sea_node 0 (sea_opposite b)) * …) * zonal (o + 1) (1 - (1 + sea_node 0 b) * …) = …
    simp only [sea_opposite, sea_node, sea_weight, sea_angle_opposite, ha, hb, cos_pi_sub]
    ring_nf
  simp +contextual only [sea_fold, ho, ite_true, this]
  --> ⊢ legendreConv n o q = ∑ x ∈ range (n + o + 4), (∑ x_1 ∈ range (sea_nodes 0), sea_node_share x x_1 * legendreConv n o (sea_node 0 x_1)) * cos (↑x * arccos q)
  exact (isPolynomial_legendreConv n o).chebyshev (by omega) (by grind [sea_nodes]) hq

include hL

/-- The checker finds the terms of a profile by interpolation and two exact rules. -/
theorem intervalMean_zonal_mul_lens (hj : j < sea_most_terms) :
    intervalMean (fun x => zonal j x * lens n o L (1 + x)) =
      ∑ i ∈ range (n + o + 4), sea_lens L j i * sea_fold n o i := by
  have inner (q : ℝ) :=
    ((isPolynomial_legendre L).comp (.linear fun y => (1 + y) / 2)).intervalMean_mul
      (((isPolynomial_legendreConv n o).comp (.linear fun y => q * ((1 + y) / 2) - 1)).const_mul q)
  --> inner : ∀ (q : ℝ), (intervalMean fun x => legendre L ((1 + x) / 2) * (q * legendreConv n o (q * ((1 + x) / 2) - 1))) = ∑ a ∈ range (sea_nodes 0), (∑ b ∈ range (sea_nodes 1), sea_weight 1 b * legendre L ((1 + sea_node 1 b) / 2) * sea_interpolant a b) * (q * legendreConv n o (q * ((1 + sea_node 0 a) / 2) - 1))
  rw [(isPolynomial_zonal j).intervalMean_mul ((isPolynomial_lens n o L).comp (.linear (1 + ·)))]
  --> ⊢ ∑ a ∈ range (sea_nodes 0), (∑ b ∈ range (sea_nodes 1), sea_weight 1 b * zonal j (sea_node 1 b) * sea_interpolant a b) * lens n o L (1 + sea_node 0 a) = …
  simp only [lens, inner, sea_lens, sea_slant_test, sea_half_test, sea_test, sea_node_zonal,
    sea_zonal_eq, sea_slant_term, sea_slant_value, sea_slant, sea_legendre_eq, sea_node,
    legendreConv_eq ho hn (slant_mem ..), arccos, ite_true, one_ne_zero, ite_false,
    mul_sum (range (_ + 4)), mul_sum (range (sea_nodes 0)), sum_mul (range (sea_nodes 0))]
  rw [sum_comm, sum_comm_cycle]
  congr! 3; /-> a✝² : x✝² ∈ range (n + o + 4);  a✝¹ : x✝¹ ∈ range (sea_nodes 0);  a✝ : x✝ ∈ range (sea_nodes 0)  ⊢ (long) -/ ring

/-- A partial wave of a product is a finite table, whose coefficients the checker knows exactly. -/
theorem lensVec_eq :
    lensVec n o L = ∑ j ∈ range sea_most_terms,
      ((∑ i ∈ range (n + o + 4), sea_lens L j i * sea_fold n o i : ℝ) : ℂ) • basis 1 L j 0 :=
  ((isPolynomial_lens n o L).panelVec_eq (by omega)).trans
    (sum_congr rfl fun j hj => by rw [intervalMean_zonal_mul_lens ho hn hL (mem_range.1 hj)])

end

/-! ### Along a line -/

theorem lineHat_eq (f : ℝ → ℂ) (r : ℝ) : lineHat f r = 𝓕 f (r / (-2 * π)) := by
  simp only [fourier_real_eq_integral_exp_smul, lineHat, cis, smul_eq_mul, mul_comm (f _)]
  --> ⊢ ∫ (t : ℝ), Complex.exp (↑(r * t) * I) * f t = ∫ (v : ℝ), Complex.exp (↑(-2 * π * v * (r / (-2 * π))) * I) * f v
  congr! 6; /-> ⊢ r * x✝ = -2 * π * x✝ * (r / (-2 * π)) -/ field

/-- Plancherel's theorem. -/
theorem integral_conj_lineHat_mul {f g : ℝ → ℂ} (hf : ∀ p, MemLp f p) (hg : ∀ p, MemLp g p) :
    Integrable (fun r => ⟪lineHat f r, lineHat g r⟫) ∧
    ∫ r, ⟪lineHat f r, lineHat g r⟫ = 2 * π * ∫ t, ⟪f t, g t⟫ := by
  have e := (fourier_toLp_ae_eq (memLp_one_iff_integrable.1 (hf 1)) (hf 2)).comp₂ (inner ℂ)
    (fourier_toLp_ae_eq (memLp_one_iff_integrable.1 (hg 1)) (hg 2))
  --> e : (fun x => ⟪↑↑(𝓕 (MemLp.toLp f ⋯)) x, ↑↑(𝓕 (MemLp.toLp g ⋯)) x⟫) =ᵐ[volume] fun x => ⟪𝓕 f x, 𝓕 g x⟫
  simp only [lineHat_eq]
  --> ⊢ Integrable (fun r => ⟪𝓕 f (r / (-2 * π)), 𝓕 g (r / (-2 * π))⟫) volume ∧ ∫ (r : ℝ), ⟪𝓕 f (r / (-2 * π)), 𝓕 g (r / (-2 * π))⟫ = 2 * ↑π * ∫ (t : ℝ), ⟪f t, g t⟫
  refine ⟨((L2.integrable_inner _ _).congr e).comp_div (by simp), ?_⟩
  --> ⊢ ∫ (r : ℝ), ⟪𝓕 f (r / (-2 * π)), 𝓕 g (r / (-2 * π))⟫ = 2 * ↑π * ∫ (t : ℝ), ⟪f t, g t⟫
  rw [Measure.integral_comp_div fun r => ⟪𝓕 f r, 𝓕 g r⟫, ← integral_congr_ae e, ← L2.inner_def,
    Lp.inner_fourier_eq, L2.inner_def,
    integral_congr_ae ((hf 2).coeFn_toLp.comp₂ (inner ℂ) (hg 2).coeFn_toLp)]
  --> ⊢ |-2 * π| • ∫ (a : ℝ), ⟪f a, g a⟫ = 2 * ↑π * ∫ (t : ℝ), ⟪f t, g t⟫
  simp [abs_of_pos pi_pos]

/-- The transform of a product is a convolution. -/
theorem lineHat_levelPair (n o : ℕ) (hq : q ∈ Set.Icc 0 2) :
    Integrable (fun r => levelPair n o r * cis (-q * r)) ∧
    lineHat (levelPair n o) (-q) = (-(3 * π / 2) * legendreConv n o (q - 1) : ℝ) := by
  let f (n : ℕ) := (Set.Icc (-1) 1).indicator fun t => (zonal (n + 1) t : ℂ)
  have hf (n p) : MemLp (f n) p :=
    have ⟨C, le⟩ := isCompact_Icc.exists_bound_of_continuousOn (s := .Icc (-1) 1)
      (f := fun t => (zonal (n + 1) t : ℂ)) (by fun_prop)
    (memLp_indicator_iff_restrict nullMeasurableSet_Icc).2
      (.of_bound (by fun_prop) C (ae_restrict_of_forall_mem measurableSet_Icc le))
  -- By Rayleigh's integral, `r` times a radial function is the transform of a Legendre polynomial
  -- on `[-1, 1]`.
  have one (n r) : lineHat (f n) r = 2 / √3 * (I ^ (n + 1) * r * levelRadial n r) := by
    have := integral_legendre_mul_cis (n + 1) r
    --> this : ∫ (c : ℝ), ↑(legendre (n + 1) c) * cis (r * c) ∂heightMeasure = I ^ (n + 1) * ↑(bessel (n + 1) r)
    rw [integral_height, div_eq_iff two_ne_zero, intervalIntegral.integral_of_le (by simp)] at this
    --> this : ∫ (x : ℝ) in Set.Ioc (-1) 1, ↑(legendre (n + 1) x) * cis (r * x) ∂volume = I ^ (n + 1) * ↑(bessel (n + 1) r) * 2
    simp only [lineHat, f, ← Set.indicator_mul_left _ _ fun t => cis (r * t)]
    --> ⊢ ∫ (t : ℝ), (Set.Icc (-1) 1).indicator (fun j => ↑(zonal (n + 1) j) * cis (r * j)) t = …
    rw [integral_indicator measurableSet_Icc, integral_Icc_eq_integral_Ioc, levelRadial,
      show (6 * n + 9 : ℝ) = 3 * (2 * (n + 1) + 1) by ring, sqrt_mul zero_le_three]
    --> ⊢ ∫ (t : ℝ) in Set.Ioc (-1) 1, ↑(zonal (n + 1) t) * cis (r * t) = 2 / ↑√3 * (I ^ (n + 1) * ↑r * ↑(√3 * √(2 * (↑n + 1) + 1) * (r ^ n * besselRed (n + 1) r)))
    push_cast [zonal, mul_assoc, integral_const_mul, this, bessel]
    --> ⊢ ↑√(2 * (↑n + 1) + 1) * (I ^ (n + 1) * (↑r ^ (n + 1) * (↑(besselRed (n + 1) r) * 2))) = 2 / ↑√3 * (I ^ (n + 1) * (↑r * (↑√3 * (↑√(2 * (↑n + 1) + 1) * (↑r ^ n * ↑(besselRed (n + 1) r))))))
    field
  -- Reflect the second polynomial, and shift it by `q`.
  have two (r) : conj (lineHat (fun t => conj (f o (q - t))) r) =
      lineHat (f o) r * cis (-q * r) := by
    rw [lineHat, ← integral_conj, ← integral_sub_left_eq_self _ _ q, lineHat, ← integral_mul_const]
    --> ⊢ ∫ (x : ℝ), (starRingEnd ℂ) ((starRingEnd ℂ) (f o (q - (q - x))) * cis (r * (q - x))) ∂volume = ∫ (a : ℝ), f o a * cis (r * a) * cis (-q * r)
    simp only [map_mul, Complex.conj_conj, conj_cis, mul_assoc, ← cis_add]
    --> ⊢ ∫ (x : ℝ), f o (q - (q - x)) * cis (-(r * (q - x))) ∂volume = ∫ (a : ℝ), f o a * cis (r * a + -q * r)
    congr! 4 <;> ring
  obtain ⟨int, key⟩ := integral_conj_lineHat_mul (f := fun t => conj (f o (q - t)))
    (fun p => (hf o p).star.comp_measurePreserving (volume.measurePreserving_sub_left q)) (hf n)
  --> int : Integrable (fun r => ⟪lineHat (fun t => (starRingEnd ℂ) (f o (q - t))) r, lineHat (f n) r⟫) volume
  --> key : ∫ (r : ℝ), ⟪lineHat (fun t => (starRingEnd ℂ) (f o (q - t))) r, lineHat (f n) r⟫ = 2 * ↑π * ∫ (t : ℝ), ⟪(starRingEnd ℂ) (f o (q - t)), f n t⟫
  have pair (r) : levelPair n o r * cis (-q * r) =
      -3 / 4 * ⟪lineHat (fun t => conj (f o (q - t))) r, lineHat (f n) r⟫ := by
    have : (√3 : ℂ) ^ 2 = 3 := mod_cast sq_sqrt zero_le_three
    rw [RCLike.inner_apply, two, one, one, levelPair]
    --> ⊢ I ^ (n + o) * (↑r ^ 2 * ↑(levelRadial n r) * ↑(levelRadial o r)) * cis (-q * r) = -3 / 4 * (2 / ↑√3 * (I ^ (n + 1) * ↑r * ↑(levelRadial n r)) * (2 / ↑√3 * (I ^ (o + 1) * ↑r * ↑(levelRadial o r)) * cis (-q * r)))
    grind [Complex.I_sq]
  -- By Plancherel's theorem, we are left with the overlap of the two polynomials.
  have overlap (t) : ⟪conj (f o (q - t)), f n t⟫ =
      ((Set.Icc (q - 1) 1).indicator (fun t => zonal (n + 1) t * zonal (o + 1) (q - t)) t : ℝ) := by
    simp only [f, Set.indicator]; /-> ⊢ ⟪(starRingEnd ℂ) (if q - t ∈ Set.Icc (-1) 1 then ↑(zonal (o + 1) (q - t)) else 0), if t ∈ Set.Icc (-1) 1 then ↑(zonal (n + 1) t) else 0⟫ = ↑(if t ∈ Set.Icc (q - 1) 1 then … else 0) -/ split_ifs <;> simp <;> grind
  refine ⟨by simpa only [pair] using int.const_mul _, ?_⟩
  --> ⊢ lineHat (levelPair n o) (-q) = ↑(-(3 * π / 2) * legendreConv n o (q - 1))
  rw [lineHat, funext pair, integral_const_mul, key, funext overlap, integral_complex_ofReal,
    integral_indicator measurableSet_Icc, integral_Icc_eq_integral_Ioc,
    ← intervalIntegral.integral_of_le (by linarith [hq.2]), integral_eq_intervalMean, legendreConv]
  --> ⊢ -3 / 4 * (2 * ↑π * ↑((1 - (q - 1)) * intervalMean fun x => zonal (n + 1) ((q - 1 + 1) / 2 + (1 - (q - 1)) / 2 * x) * zonal (o + 1) (q - ((q - 1 + 1) / 2 + (1 - (q - 1)) / 2 * x)))) = ↑(-(3 * π / 2) * ((1 - (q - 1)) * intervalMean fun y => zonal (n + 1) ((1 + (q - 1) + (1 - (q - 1)) * y) / 2) * zonal (o + 1) ((1 + (q - 1) - (1 - (q - 1)) * y) / 2)))
  push_cast; /-> ⊢ -3 / 4 * (2 * ↑π * ((1 - (↑q - 1)) * ↑(intervalMean …))) = -(3 * ↑π / 2) * ((1 - (↑q - 1)) * ↑(intervalMean …)) -/ ring_nf

theorem integrable_levelPair (n o : ℕ) : Integrable (levelPair n o) := by
  simpa using (lineHat_levelPair n o (q := 0) (by simp)).1

@[fun_prop]
theorem continuous_lineHat_levelPair : Continuous (lineHat (levelPair n o)) :=
  have h := integrable_levelPair n o
  continuous_of_dominated (fun _ => by fun_prop) (by simp) h.norm (.of_forall fun _ => by fun_prop)

/-- The mean over the directions of the line. Its two hemispheres give the same. -/
theorem integral_legendre_mul_lineHat (h : (n + o + L) % 2 = 0) (hq : q ∈ Set.Ioc 0 2) :
    ∫ c, legendre L c * lineHat (levelPair n o) (q * c) ∂heightMeasure =
      ((-1) ^ L * π * √1.5 * (lens n o L q / q) : ℝ) := by
  have flip (s) : lineHat (levelPair n o) s = (-1) ^ L * lineHat (levelPair n o) (-s) := by
    rw [lineHat, ← integral_neg_eq_self, lineHat, ← integral_const_mul,
      neg_one_pow_congr (n := n + o) (by grind)]
    --> ⊢ ∫ (x : ℝ), levelPair n o (-x) * cis (s * -x) = ∫ (a : ℝ), (-1) ^ (n + o) * (levelPair n o a * cis (-s * a))
    congr! 2 with r
    --> ⊢ levelPair n o (-x✝) * cis (s * -x✝) = (-1) ^ (n + o) * (levelPair n o x✝ * cis (-s * x✝))
    push_cast [levelPair, levelRadial, ofReal_besselRed, cbesselRed_neg]
    --> ⊢ I ^ (n + o) * ((-↑x✝) ^ 2 * (↑√(6 * ↑n + 9) * ((-↑x✝) ^ n * cbesselRed (n + 1) ↑x✝)) * (↑√(6 * ↑o + 9) * ((-↑x✝) ^ o * cbesselRed (o + 1) ↑x✝))) * cis (s * -x✝) = (-1) ^ (n + o) * (I ^ (n + o) * (↑x✝ ^ 2 * (↑√(6 * ↑n + 9) * (↑x✝ ^ n * cbesselRed (n + 1) ↑x✝)) * (↑√(6 * ↑o + 9) * (↑x✝ ^ o * cbesselRed (o + 1) ↑x✝))) * cis (-s * x✝))
    ring_nf
  let F (c : ℝ) := (-1) ^ L * -(3 * π / 2) * (legendre L c * legendreConv n o (q * c - 1))
  have half (c : ℝ) (hc : c ∈ Set.Icc 0 1) :
      legendre L c * lineHat (levelPair n o) (q * c) = F c := by
    rw [flip, (lineHat_levelPair n o (by constructor <;> nlinarith [hq.1, hq.2, hc.1, hc.2])).2]
    --> ⊢ ↑(legendre L c) * ((-1) ^ L * ↑(-(3 * π / 2) * legendreConv n o (q * c - 1))) = ↑(F c)
    push_cast [F]; /-> ⊢ ↑(legendre L c) * ((-1) ^ L * (-(3 * ↑π / 2) * ↑(legendreConv n o (q * c - 1)))) = (-1) ^ L * -(3 * ↑π / 2) * (↑(legendre L c) * ↑(legendreConv n o (q * c - 1))) -/ ring
  have := (isPolynomial_legendreConv n o).continuous
  --> this : Continuous (legendreConv n o)
  rw [integral_congr_ae (g := fun c => (F |c| : ℂ)) (ae_height.mono fun c hc => ?_),
    ← ofReal_intervalMean, intervalMean_comp_abs]
  --> ⊢ ↑(intervalMean fun x => F ((1 + x) / 2)) = ↑((-1) ^ L * π * √1.5 * (lens n o L q / q))
  · simp only [F, lens, mul_left_comm (legendre ..), intervalMean_const_mul, Complex.ofReal_inj]
    --> ⊢ ((-1) ^ L * -(3 * π / 2) * intervalMean fun x => legendre L ((1 + x) / 2) * legendreConv n o (q * ((1 + x) / 2) - 1)) = (-1) ^ L * π * √1.5 * (-√1.5 * (q * intervalMean fun x => legendre L ((1 + x) / 2) * legendreConv n o (q * ((1 + x) / 2) - 1)) / q)
    grind [sq_sqrt (x := 1.5) (by norm_num)]
  --> c : ℝ;  hc : c ∈ Set.Icc (-1) 1
  --> ⊢ ↑(legendre L c) * lineHat (levelPair n o) (q * c) = (fun c => ↑(F |c|)) c
  · refine .trans ?_ (half |c| (by grind))
    --> ⊢ ↑(legendre L c) * lineHat (levelPair n o) (q * c) = ↑(legendre L |c|) * lineHat (levelPair n o) (q * |c|)
    rcases abs_choice c with e | e <;> simp only [e]
    --> e : |c| = -c
    --> ⊢ ↑(legendre L c) * lineHat (levelPair n o) (q * c) = ↑(legendre L (-c)) * lineHat (levelPair n o) (q * -c)
    rw [flip, legendre_neg, mul_neg]
    --> ⊢ ↑(legendre L c) * ((-1) ^ L * lineHat (levelPair n o) (-(q * c))) = ↑((-1) ^ L * legendre L c) * lineHat (levelPair n o) (-(q * c))
    push_cast
    --> ⊢ … = (-1) ^ L * ↑(legendre L c) * lineHat (levelPair n o) (-(q * c))
    ring

/-! ### In space -/

/-- The Fourier transform of a separable function is a mean of transforms along the lines through
the origin. These cover space twice. -/
theorem hat_of_lines {f : Space → ℂ} {B : ℝ → ℂ} {A : Dir → ℂ} {x : Space} (hf : Integrable f)
    (hB : Integrable B) (hA : Continuous A)
    (e : ∀ (r : ℝ) (n : Dir), r ^ 2 * f (r • n) = B r * A n) :
    hat f (-x) = 2 * π * ∫ n, lineHat B (inner ℝ x n) * A n ∂𝕊 := by
  have sphere (r : ℝ) : r ^ 2 • ∫ n : Dir, fourierWave (-x) (r • n) * f (r • n) ∂𝕊 =
      ∫ n, fourierWave (-x) (r • n) * (B r * A n) ∂𝕊 := by
    simp [← e, ← integral_const_mul, mul_left_comm]
  have both : Integrable
      (fun p : ℝ × Dir => fourierWave (-x) (p.1 • p.2) * (B p.1 * A p.2)) (volume.prod 𝕊) :=
    integrable_fourierWave_mul (hB.mul_prod (integrable_dir hA))
  have twice := integral_of_even both.integral_prod_left fun r => by
    --> r : ℝ
    --> ⊢ ∫ (y : Dir), fourierWave (-x) ((-r, y).1 • ↑(-r, y).2) * (B (-r, y).1 * A (-r, y).2) ∂𝕊 = ∫ (y : Dir), fourierWave (-x) ((r, y).1 • ↑(r, y).2) * (B (r, y).1 * A (r, y).2) ∂𝕊
    simp only [← sphere, neg_sq, integral_dir_neg_smul fun z => fourierWave (-x) z * f z]
  --> twice : ∫ (x_1 : ℝ), ∫ (y : Dir), fourierWave (-x) ((x_1, y).1 • ↑(x_1, y).2) * (B (x_1, y).1 * A (x_1, y).2) ∂𝕊 = 2 * ∫ (x_1 : ℝ) in Set.Ioi 0, ∫ (y : Dir), fourierWave (-x) ((x_1, y).1 • ↑(x_1, y).2) * (B (x_1, y).1 * A (x_1, y).2) ∂𝕊
  have lines (n : Dir) :
      lineHat B (inner ℝ x n) * A n = ∫ r, fourierWave (-x) (r • n) * (B r * A n) := by
    rw [lineHat, ← integral_mul_const]
    --> ⊢ ∫ (a : ℝ), B a * cis (inner ℝ x ↑n * a) * A n = ∫ (r : ℝ), fourierWave (-x) (r • ↑n) * (B r * A n)
    congr! 2
    --> x✝ : ℝ  ⊢ B x✝ * cis (inner ℝ x ↑n * x✝) * A n = fourierWave (-x) (x✝ • ↑n) * (B x✝ * A n)
    simp [fourierWave, cis, inner_smul_right]
    --> ⊢ B x✝ * Complex.exp (↑(inner ℝ x ↑n) * ↑x✝ * I) * A n = Complex.exp (↑x✝ * ↑(inner ℝ x ↑n) * I) * (B x✝ * A n)
    ring_nf
  rw [funext lines, ← integral_integral_swap both, twice, hat,
    (integral_polar (integrable_fourierWave_mul hf)).2, funext sphere, Complex.real_smul]
  --> ⊢ ↑(4 * π) * ∫ (x_1 : ℝ) in Set.Ioi 0, ∫ (n : Dir), fourierWave (-x) (x_1 • ↑n) * (B x_1 * A n) ∂𝕊 = 2 * ↑π * (2 * ∫ (x_1 : ℝ) in Set.Ioi 0, ∫ (y : Dir), fourierWave (-x) ((x_1, y).1 • ↑(x_1, y).2) * (B (x_1, y).1 * A (x_1, y).2) ∂𝕊)
  push_cast; /-> ⊢ 4 * ↑π * … = 2 * ↑π * (2 * ∫ (x_1 : ℝ) in Set.Ioi 0, ∫ (n : Dir), fourierWave (-x) (x_1 • ↑n) * (B x_1 * A n) ∂𝕊) -/ ring

theorem integrable_product {v w : Orbital} :
    Integrable fun z => conj (seaValue w z) * seaValue v z :=
  (hasValues_seaValue _).memLp.star.integrable_mul (hasValues_seaValue _).memLp

variable (hl : m.natAbs ≤ l) (hk : m.natAbs ≤ k) (hN : l + k < N)
include hl hk

/-- Two Fermi balls can't overlap if they are further apart than 2. -/
theorem hat_product_eq_zero {x : Space} (hx : 2 ≤ ‖x‖) :
    hat (fun z => conj (seaValue (basis 0 k j m) z) * seaValue (basis 0 l i m) z) x = 0 := by
  have shift (g z) : fourierWave x z * hat g z = hat (fun y => g (y - x)) z := by
    rw [hat, hat, ← integral_const_mul, ← integral_sub_right_eq_self _ x]
    --> ⊢ ∫ (x_1 : Space), fourierWave x z * (fourierWave z (x_1 - x) * g (x_1 - x)) ∂volume = ∫ (x_1 : Space), fourierWave z x_1 * g (x_1 - x)
    simp only [← mul_assoc, fourierWave_comm x, ← fourierWave_add, add_sub_cancel]
  rw [hat, basis, basis, seaValue_panelVec hl continuous_profile,
    seaValue_panelVec hk continuous_profile]
  --> ⊢ ∫ (x_1 : Space), fourierWave x x_1 * ((starRingEnd ℂ) (hat (panelHat 0 k m (sea_profile 0 k j)) x_1) * hat (panelHat 0 l m (sea_profile 0 l i)) x_1) = 0
  simp only [mul_left_comm (fourierWave _ _), shift]
  --> ⊢ ∫ (x_1 : Space), … * hat (fun y => panelHat 0 l m (sea_profile 0 l i) (y - x)) x_1 = 0
  rw [integral_conj_hat_mul (hasHat_basis hk).integrable (hasHat_basis hk).memLp
      ((hasHat_basis hl).integrable.comp_sub_right x)
      ((hasHat_basis hl).memLp.comp_measurePreserving (measurePreserving_sub_right _ x)),
    integral_eq_zero_of_ae (.of_forall fun y => ?_), smul_zero]
  --> y : Space
  --> ⊢ (starRingEnd ℂ) (panelHat 0 k m (sea_profile 0 k j) y) * panelHat 0 l m (sea_profile 0 l i) (y - x) = 0 y
  obtain h | h : ‖y‖ ∉ panel 0 ∨ ‖y - x‖ ∉ panel 0 := by grind [panel, norm_le_insert y x]
  all_goals simp [panelHat_eq_zero h]

include hN

/-- The Fourier transform of a product of two orbitals. We integrate along each line first, and then
use the formula of Funk and Hecke. -/
theorem hat_product {x : Space} (hx : x ≠ 0) :
    hat (fun z => conj (seaValue (basis 0 k j m) z) * seaValue (basis 0 l i m) z) (-x) =
      (2 * π) ^ 3 * ∑ L ∈ range N, ((-1) ^ k * gaunt m.natAbs l k L : ℝ) *
        panelHat 1 L 0 (lens (l + 2 * i) (k + 2 * j) L) x := by
  by_cases near : ‖x‖ ∈ panel 1
  swap
  --> near : ‖x‖ ∉ panel 1
  · simpa [panelHat_eq_zero near] using
      hat_product_eq_zero hl hk (x := -x) (by simpa [panel, hx, one_add_one_eq_two] using near)
  --> near : ‖x‖ ∈ panel 1
  obtain ⟨ω, e⟩ := exists_dir x
  --> ω : Dir;  e : ‖x‖ • ↑ω = x
  generalize ‖x‖ = q at e near
  --> q : ℝ;  e : q • ↑ω = x;  near : q ∈ panel 1
  subst e
  -- Gaunt's coefficients expand the product of the two harmonics.
  --> hx : q • ↑ω ≠ 0
  --> ⊢ hat … (-(q • ↑ω)) = (2 * ↑π) ^ 3 * ∑ L ∈ range N, ↑((-1) ^ k * gaunt m.natAbs l k L) * panelHat 1 L 0 (lens (l + 2 * i) (k + 2 * j) L) (q • ↑ω)
  let A (n : Dir) := ∑ L ∈ range N, ((-1) ^ k * gaunt m.natAbs l k L : ℝ) * sphY L 0 n
  have angular (n : Dir) : A n = (-1) ^ k * (conj (sphY k m n) * sphY l m n) := by
    obtain ⟨h, φ, e⟩ := exists_direction n
    --> h : (↑n).ofLp 2 ∈ Set.Icc (-1) 1;  φ : ℝ;  e : direction ((↑n).ofLp 2) φ = ↑n
    rw [← e, conj_sphY_mul h, ← Complex.ofReal_mul, mul_comm (sea_harmonic ..),
      harmonic_mul hl hk hN h]
    --> ⊢ A n = (-1) ^ k * (↑(∑ L ∈ range N, gaunt m.natAbs l k L * zonal L ((↑n).ofLp 2)) * Complex.exp (↑(m - m) * I * ↑φ))
    simp [A, sphY_zero, mul_sum, mul_assoc]
  rw [hat_of_lines (B := levelPair (l + 2 * i) (k + 2 * j)) (A := A) integrable_product
    (integrable_levelPair ..) (by fun_prop) fun r n => by
      --> r : ℝ;  n : Dir
      --> ⊢ ↑r ^ 2 * ((starRingEnd ℂ) (seaValue (basis 0 k j m) (r • ↑n)) * seaValue (basis 0 l i m) (r • ↑n)) = levelPair (l + 2 * i) (k + 2 * j) r * A n
      simp [angular, seaValue_basis, hl, hk, levelPair, pow_add, pow_mul]; /-> ⊢ ↑r ^ 2 * ((-I) ^ k * (-1) ^ j * ↑(levelRadial (k + 2 * j) r) * (starRingEnd ℂ) (sphY k m ↑n) * (I ^ l * (-1) ^ i * ↑(levelRadial (l + 2 * i) r) * sphY l m ↑n)) = I ^ l * (-1) ^ i * (I ^ k * (-1) ^ j) * (↑r ^ 2 * ↑(levelRadial (l + 2 * i) r) * ↑(levelRadial (k + 2 * j) r)) * ((-1) ^ k * ((starRingEnd ℂ) (sphY k m ↑n) * sphY l m ↑n)) -/ ring]
  --> ⊢ 2 * ↑π * ∫ (n : Dir), lineHat (levelPair (l + 2 * i) (k + 2 * j)) (inner ℝ (q • ↑ω) ↑n) * A n ∂𝕊 = …
  simp only [A, mul_sum, mul_left_comm (lineHat ..), real_inner_smul_left]
  --> ⊢ 2 * ↑π * ∫ (n : Dir), ∑ x ∈ range N, ↑((-1) ^ k * gaunt m.natAbs l k x) * (lineHat (levelPair (l + 2 * i) (k + 2 * j)) (q * inner ℝ ↑ω ↑n) * sphY x 0 ↑n) ∂𝕊 = ∑ i_1 ∈ range N, (2 * ↑π) ^ 3 * (↑((-1) ^ k * gaunt m.natAbs l k i_1) * panelHat 1 i_1 0 (lens (l + 2 * i) (k + 2 * j) i_1) (q • ↑ω))
  rw [integral_finsetSum _ fun _ _ => integrable_dir, mul_sum]
  --> ⊢ ∑ i_1 ∈ range N, 2 * ↑π * ∫ (a : Dir), … * (lineHat (levelPair (l + 2 * i) (k + 2 * j)) (q * inner ℝ ↑ω ↑a) * sphY i_1 0 ↑a) ∂𝕊 = ∑ i_1 ∈ range N, (2 * ↑π) ^ 3 * (↑((-1) ^ k * gaunt m.natAbs l k i_1) * …)
  refine sum_congr rfl fun L _ => ?_
  --> L : ℕ;  x✝ : L ∈ range N
  --> ⊢ 2 * ↑π * ∫ (a : Dir), ↑((-1) ^ k * gaunt m.natAbs l k L) * (… * sphY L 0 ↑a) ∂𝕊 = (2 * ↑π) ^ 3 * (↑((-1) ^ k * gaunt m.natAbs l k L) * panelHat 1 L 0 (lens (l + 2 * i) (k + 2 * j) L) (q • ↑ω))
  by_cases even : (l + k + L) % 2 = 0
  swap
  --> even : ¬(l + k + L) % 2 = 0
  simp [gaunt_eq_zero hl hk (even ·.1)]
  --> even : (l + k + L) % 2 = 0
  rw [integral_const_mul,
    integral_mul_sphY (f := fun c => lineHat _ (q * c)) (by fun_prop) L.zero_le,
    integral_legendre_mul_lineHat (by omega) (by grind [panel]), panelHat_smul (panel_subset near),
    Set.indicator_of_mem near]
  --> ⊢ 2 * ↑π * (↑((-1) ^ k * gaunt m.natAbs l k L) * (↑((-1) ^ L * π * √1.5 * (lens (l + 2 * i) (k + 2 * j) L q / q)) * sphY L 0 ↑ω)) = (2 * ↑π) ^ 3 * (↑((-1) ^ k * gaunt m.natAbs l k L) * (↑((-1) ^ L * (√1.5 / (4 * π)) * (lens (l + 2 * i) (k + 2 * j) L q / q)) * sphY L 0 ↑ω))
  push_cast; /-> ⊢ 2 * ↑π * ((-1) ^ k * ↑(gaunt m.natAbs l k L) * ((-1) ^ L * ↑π * ↑√1.5 * (↑(lens (l + 2 * i) (k + 2 * j) L q) / ↑q) * sphY L 0 ↑ω)) = (2 * ↑π) ^ 3 * ((-1) ^ k * ↑(gaunt m.natAbs l k L) * ((-1) ^ L * (↑√1.5 / (4 * ↑π)) * (↑(lens (l + 2 * i) (k + 2 * j) L q) / ↑q) * sphY L 0 ↑ω)) -/ field

/-- **The product of two Zernike orbitals.** -/
theorem diagonal_ketBra_basis :
    diagonal (ketBra (basis 0 l i m) (basis 0 k j m)) =
      ∑ L ∈ range N,
        (((-1) ^ k * gaunt m.natAbs l k L : ℝ) : ℂ) • lensVec (l + 2 * i) (k + 2 * j) L := by
  rw [← proj_basis hl]
  --> ⊢ diagonal (ketBra (𝐏 (basis 0 l i m)) (basis 0 k j m)) = …
  exact ((hasValues_seaValue _).diagonal_ketBra _).unique
    ((HasHat.sum fun _ _ => hasHat_lensVec.smul _).hasValues_of_hat (by fun_prop) integrable_product
      fun _ => hat_product hl hk hN) fun _ => rfl

end Jellium.Sharp.Sea

end

end Jellium.Upper.Sharp.Sea.Lens

section Jellium.Upper.Sharp.Sea.StructureFactor

/-!
# The free structure factor

A local field excites only those electrons that it lifts out of the sea. Their share is the
structure factor, which is a polynomial on the first panel, and 1 beyond it.

It is `S(q) = 3 q / 4 - q³ / 16` up to `q = 2`. The operator `structureOp` multiplies each wave of a
field by it (`HasHat.structureOp`), and so `‖Q f P‖² = ⟪f, structureOp f⟫` in the Hilbert-Schmidt
norm (`hsInner_excites`). Despite its name, it involves no Coulomb force.
-/

open MeasureTheory Real Finset Numerics Jellium.Math Jellium.Kick Jellium.Dipoles
open Jellium.Growth (ν ν_pos ν_eq)
open scoped Shortcuts ComplexConjugate ComplexInnerProductSpace

noncomputable section

namespace Jellium.Sharp.Sea

/-- The share of the sea that can absorb the momentum `q`. -/
def structureFactor (q : ℝ) : ℝ := sea_structure (min q 2)

/-- The pairs `Q f P` that the field `f` excites. -/
def excite : Orbital →L[ℂ] Op := ContinuousLinearMap.mul ℂ Op (1 - 𝐏) ∘L localOp

variable {v w : Orbital} {A : Op} {g : Space → ℂ} {a q : ℝ} {c l j k n : ℕ} {m : ℤ} {p : ℝ → ℝ}

theorem excite_apply (v : Orbital) : excite v = (1 - 𝐏) * localOp v := rfl

theorem hsLe_excite (h : ‖v‖ ≤ a) : HSLe (excite v) a :=
  (hsLe_localOp h).contract_left norm_one_sub_fermiProj_le

theorem isHS_excite (v : Orbital) : IsHS (excite v) := (hsLe_excite le_rfl).isHS

theorem proj_mul_excite (v : Orbital) : 𝐏 * excite v = 0 := by
  rw [excite_apply, ← mul_assoc, mul_one_sub, fermiProj_mul_self, sub_self, zero_mul]

/-- An operator that makes only particles meets the pairs of a field only through its diagonal. -/
theorem hsInner_excite (hA : IsHS A) (h : 𝐏 * A = 0) (v : Orbital) :
    hsInner (excite v) A = ⟪v, diagonal A⟫ := by
  rw [inner_diagonal hA, excite_apply,
    ← (isStarProjection_fermiProj 1).one_sub.isSelfAdjoint.star_eq, ← hsInner_mul_right,
    one_sub_mul, h, sub_zero]

/-- The density of the pairs that a field excites: the diagonal of `Q f P`. -/
def structureOp : Op := (diagonal ∘ₗ excite.toLinearMap).mkContinuous 1 fun v =>
  norm_diagonal_le (hsLe_excite (one_mul ‖v‖).ge)

theorem diagonal_excite (v : Orbital) : diagonal (excite v) = structureOp v := rfl

theorem norm_structureOp_le (v : Orbital) : ‖structureOp v‖ ≤ ‖v‖ :=
  norm_diagonal_le (hsLe_excite le_rfl)

theorem hsInner_excites (v w : Orbital) : hsInner (excite v) (excite w) = ⟪v, structureOp w⟫ :=
  hsInner_excite (isHS_excite w) (proj_mul_excite w) v

theorem inner_structureOp (v w : Orbital) : ⟪structureOp v, w⟫ = ⟪v, structureOp w⟫ := by
  rw [← inner_conj_symm, ← hsInner_excites, conj_hsInner, hsInner_excites]

/-- What a field does within the sea, followed by the inversion. -/
def invertedBlock : Orbital →L[ℂ] Op := ContinuousLinearMap.mul ℂ Op (inversion * 𝐏) ∘L localOp

theorem invertedBlock_apply (v : Orbital) : invertedBlock v = inversion * (𝐏 * localOp v) := rfl

theorem hsLe_invertedBlock (h : ‖v‖ ≤ a) : HSLe (invertedBlock v) a :=
  ((hsLe_localOp h).contract_left norm_fermiProj_le).contract_left norm_inversion_le

theorem invertedBlock_mul_inversion : invertedBlock v * inversion = 𝐏 * localOp (inversion v) := by
  simp only [invertedBlock_apply, localOp_inversion, ← mul_assoc, inversion_mul_proj]

/-- The part of a field that stays in the sea has the weight `1 - S(q)`. -/
theorem hsInner_invertedBlock (v w : Orbital) :
    hsInner (invertedBlock v) (invertedBlock w) = ⟪v, w⟫ - ⟪v, structureOp w⟫ := by
  rw [invertedBlock_apply v, ← star_inversion, ← hsInner_mul_right, ← star_fermiProj,
    ← hsInner_mul_right, invertedBlock_apply, ← mul_assoc inversion, inversion_mul_self, one_mul,
    ← mul_assoc, fermiProj_mul_self, ← inner_diagonal ((isHS_localOp w).mul_left _)]
  --> ⊢ ⟪v, diagonal (𝐏 * localOp w)⟫ = ⟪v, w⟫ - ⟪v, structureOp w⟫
  simp [← diagonal_excite, excite_apply, sub_mul]

/-! ### The structure factor in closed form -/

@[fun_prop]
theorem continuous_structureFactor : Continuous structureFactor := by
  unfold structureFactor sea_structure; /-> ⊢ Continuous fun q => 3 / 4 * min q 2 - min q 2 ^ 3 / 16 -/ fun_prop

theorem structureFactor_eq_one (h : 2 ≤ q) : structureFactor q = 1 := by
  rw [structureFactor, min_eq_right h, sea_structure]; /-> ⊢ 3 / 4 * 2 - 2 ^ 3 / 16 = 1 -/ norm_num

theorem structureFactor_mem (h : 0 ≤ q) : structureFactor q ∈ Set.Icc 0 1 := by
  obtain ⟨lo, hi⟩ : 0 ≤ min q 2 ∧ 0 ≤ 2 - min q 2 := by simpa
  rw [structureFactor, sea_structure]
  --> ⊢ 3 / 4 * min q 2 - min q 2 ^ 3 / 16 ∈ Set.Icc 0 1
  constructor <;> nlinarith [mul_nonneg lo hi, mul_nonneg hi hi]

theorem isPolynomial_structure : IsPolynomial 3 sea_structure :=
  ⟨.C (3 / 4) * .X - .C 16⁻¹ * .X ^ 3, by compute_degree, by simp [sea_structure, div_eq_inv_mul]⟩

/-- The first Zernike orbital is the hole at the origin. -/
theorem freeHole_zero : freeHole 0 = basis 0 0 0 0 := by
  refine (inner_eq_one_iff_of_norm_eq_one (𝕜 := ℂ) (norm_freeHole 0) ?_).1 ?_
  --> ⊢ ‖basis 0 0 0 0‖ = 1
  · rw [norm_eq_sqrt_re_inner (𝕜 := ℂ), inner_basis] <;> simp
  --> ⊢ ⟪freeHole 0, basis 0 0 0 0⟫ = 1
  · rw [← seaValue, ← zero_smul ℝ Dir.up.1, seaValue_basis (by rfl), sphY_zero]
    --> ⊢ Complex.I ^ (0 + 2 * 0) * ↑(levelRadial (0 + 2 * 0) 0) * ↑(zonal 0 ((↑Dir.up).ofLp 2)) = 1
    norm_num [levelRadial, besselRed_zero, besselLead, zonal, legendre, gegenbauer]

/-- The volume of a lens, by Simpson's rule. -/
theorem lens_zero : lens 0 0 0 q = 2 * √1.5 * q * (1 - sea_structure q) := by
  have (x : ℝ) : legendreConv 0 0 x = (1 - x) * (1 + 4 * x + x ^ 2) / 2 := by
    rw [legendreConv, (IsPolynomial.mono isPolynomial_zonals (by simp)).simpson]
    --> ⊢ (1 - x) * ((zonal (0 + 1) ((1 + x + (1 - x) * -1) / 2) * zonal (0 + 1) ((1 + x - (1 - x) * -1) / 2) + 4 * (zonal (0 + 1) ((1 + x + (1 - x) * 0) / 2) * zonal (0 + 1) ((1 + x - (1 - x) * 0) / 2)) + zonal (0 + 1) ((1 + x + (1 - x) * 1) / 2) * zonal (0 + 1) ((1 + x - (1 - x) * 1) / 2)) / 6) = (1 - x) * (1 + 4 * x + x ^ 2) / 2
    norm_num [zonal, legendre, gegenbauer]
    --> ⊢ (1 - x) * ((√3 * ((1 + x + (x - 1)) / 2) * (√3 * ((1 + x - (x - 1)) / 2)) + 4 * (√3 * ((1 + x) / 2) * (√3 * ((1 + x) / 2))) + √3 * (√3 * x)) / 6) = (1 - x) * (1 + 4 * x + x ^ 2) / 2
    grind [sq_sqrt zero_le_three]
  rw [lens, (isPolynomial_slant 0 0 0 q).simpson]
  --> ⊢ -√1.5 * ((legendre 0 ((1 + -1) / 2) * (q * legendreConv 0 0 (q * ((1 + -1) / 2) - 1)) + 4 * (legendre 0 ((1 + 0) / 2) * (q * legendreConv 0 0 (q * ((1 + 0) / 2) - 1))) + legendre 0 ((1 + 1) / 2) * (q * legendreConv 0 0 (q * ((1 + 1) / 2) - 1))) / 6) = …
  simp only [this, legendre, gegenbauer, sea_structure]
  --> ⊢ -√1.5 * ((1 * (q * ((1 - (q * ((1 + -1) / 2) - 1)) * (1 + 4 * (q * ((1 + -1) / 2) - 1) + (q * ((1 + -1) / 2) - 1) ^ 2) / 2)) + 4 * (1 * (q * ((1 - (q * ((1 + 0) / 2) - 1)) * (1 + 4 * (q * ((1 + 0) / 2) - 1) + (q * ((1 + 0) / 2) - 1) ^ 2) / 2))) + 1 * (q * ((1 - (q * ((1 + 1) / 2) - 1)) * (1 + 4 * (q * ((1 + 1) / 2) - 1) + (q * ((1 + 1) / 2) - 1) ^ 2) / 2))) / 6) = 2 * √1.5 * q * (1 - (3 / 4 * q - q ^ 3 / 16))
  ring

/-- The transform of the exchange hole. -/
theorem hat_fermiKernel_sq {x : Space} (hx : x ≠ 0) :
    hat (fun z => (fermiKernel 1 z ^ 2 : ℝ)) x = ν * (1 - structureFactor ‖x‖) := by
  -- The exchange hole is the square of the first Zernike orbital, whose transform we know.
  have hole (z) : (fermiKernel 1 z ^ 2 : ℝ) =
      ν ^ 2 * (conj (seaValue (freeHole 0) z) * seaValue (freeHole 0) z) := by
    simp [seaValue, freeHole, inner_fermiVec]; /-> ⊢ ↑(fermiKernel 1 z) ^ 2 = ↑ν ^ 2 * ((↑√(fermiKernel 1 0))⁻¹ * (↑(fermiKernel 1 z) * (↑√(fermiKernel 1 0))⁻¹) * ((↑√(fermiKernel 1 0))⁻¹ * (↑(fermiKernel 1 z) * (↑√(fermiKernel 1 0))⁻¹))) -/ grind [root_sq, root_ne_zero]
  have one : sphY 0 0 (‖-x‖⁻¹ • -x) = 1 :=
    (sphY_zero ⟨_, by simp [norm_smul, hx]⟩).trans (by simp [zonal, legendre, gegenbauer])
  have key := hat_product (m := 0) (i := 0) (j := 0) le_rfl le_rfl one_pos (neg_ne_zero.2 hx)
  --> key : hat (fun z => (starRingEnd ℂ) (seaValue (basis 0 (Int.natAbs 0) 0 0) z) * seaValue (basis 0 (Int.natAbs 0) 0 0) z) (- -x) = (2 * ↑π) ^ 3 * ∑ L ∈ range 1, ↑((-1) ^ Int.natAbs 0 * gaunt (Int.natAbs 0) (Int.natAbs 0) (Int.natAbs 0) L) * panelHat 1 L 0 (lens (Int.natAbs 0 + 2 * 0) (Int.natAbs 0 + 2 * 0) L) (-x)
  simp only [Int.natAbs_zero, sum_range_one, panelHat, one, neg_neg, hat, ← freeHole_zero] at key
  --> key : ∫ (x_1 : Space), fourierWave x x_1 * ((starRingEnd ℂ) (seaValue (freeHole 0) x_1) * seaValue (freeHole 0) x_1) = (2 * ↑π) ^ 3 * (↑((-1) ^ 0 * gaunt 0 0 0 0) * (↑((-1) ^ 0 * (√1.5 / (4 * π)) * ((panel 1).indicator (lens (0 + 2 * 0) (0 + 2 * 0) 0) ‖-x‖ / ‖-x‖)) * 1))
  simp only [hat, hole, mul_left_comm (fourierWave _ _) (_ ^ 2), integral_const_mul, key]
  --> ⊢ ↑ν ^ 2 * ((2 * ↑π) ^ 3 * (↑((-1) ^ 0 * gaunt 0 0 0 0) * (↑((-1) ^ 0 * (√1.5 / (4 * π)) * ((panel 1).indicator (lens (0 + 2 * 0) (0 + 2 * 0) 0) ‖-x‖ / ‖-x‖)) * 1))) = ↑ν * (1 - ↑(structureFactor ‖x‖))
  rcases le_or_gt 2 ‖x‖ with far | near
  --> far : 2 ≤ ‖x‖
  · simp [panel, one_add_one_eq_two, far, structureFactor_eq_one]
  --> near : ‖x‖ < 2
  · have : (√1.5 : ℂ) ^ 2 = (1.5 : ℝ) := mod_cast sq_sqrt (by norm_num)
    simp [panel, one_add_one_eq_two, near, near.le, hx, lens_zero, structureFactor, gaunt,
      sea_harmonic_zero, zonal, legendre, gegenbauer, ν_eq, field, this]
    --> ⊢ 2 ^ 4 * 1.5 = 6 * 4 ∨ 1 - ↑(sea_structure ‖x‖) = 0
    norm_num

/-- In space, screening subtracts the convolution with the exchange hole. -/
theorem HasValues.structureOp {f : Space → ℂ} (h : HasValues v f) (hf : MemLp f ⊤) :
    HasValues (structureOp v)
      fun z => f z - (ν : ℂ)⁻¹ * ∫ x, f x * (fermiKernel 1 (x - z) ^ 2 : ℝ) := by
  rw [← diagonal_excite, excite_apply, one_sub_mul, map_sub, diagonal_localOp]
  --> ⊢ HasValues (v - diagonal (𝐏 * localOp v)) …
  refine (h.sub (hasValues_diagonal_proj ((isHS_localOp v).mul_left _))).congr
    fun z => congrArg _ ?_
  --> z : Space
  --> ⊢ seaValue ((localOp v) (freeHole z)) z = (↑ν)⁻¹ * ∫ (x : Space), f x * ↑(fermiKernel 1 (x - z) ^ 2)
  rw [← root_sq, eq_inv_mul_iff_mul_eq₀ (pow_ne_zero 2 root_ne_zero)]
  --> ⊢ ↑√ν ^ 2 * seaValue ((localOp v) (freeHole z)) z = ∫ (x : Space), f x * ↑(fermiKernel 1 (x - z) ^ 2)
  calc _ = ⟪fermiVec 1 z, mulOp f (fermiVec 1 z)⟫ := by
        simp [h.localOp_eq hf, fermiVec_eq, seaValue, sq, mul_assoc]
    _ = _ := by simp [inner_fermiVec_mulOp, hf, sq]

/-- **Screening multiplies each wave by the structure factor.** -/
theorem HasHat.structureOp (h : HasHat v g) :
    HasHat (structureOp v) fun k => structureFactor ‖k‖ * g k := by
  have top : MemLp (fun k : Space => (structureFactor ‖k‖ : ℂ)) ⊤ :=
    memLp_top_of_bound
      (by fun_prop) 1 (.of_forall fun k => by simp; /-> k : Space  ⊢ |structureFactor ‖k‖| ≤ 1 -/ grind [structureFactor_mem (norm_nonneg k)])
  have int : Integrable fun k => structureFactor ‖k‖ * g k := h.integrable.mul_of_top_right top
  refine ⟨int, top.fun_mul h.memLp, (h.is.structureOp h.bounded).congr fun z => ?_⟩
  --> z : Space
  --> ⊢ hat g z - (↑ν)⁻¹ * ∫ (x : Space), hat g x * ↑(fermiKernel 1 (x - z) ^ 2) = hat (fun k => ↑(structureFactor ‖k‖) * g k) z
  rw [sub_eq_iff_comm, eq_inv_mul_iff_mul_eq₀ (mod_cast ν_pos.ne'),
    ← integral_sub_right_eq_self _ (-z)]
  --> ⊢ ↑ν * (hat g z - …) = ∫ (x : Space), hat g (x - -z) * ↑(fermiKernel 1 (x - -z - z) ^ 2) ∂volume
  simp only [sub_sub, neg_add_cancel, sub_zero]
  --> ⊢ … = ∫ (x : Space), hat g (x - -z) * ↑(fermiKernel 1 x ^ 2) ∂volume
  rw [integral_hat_sub_mul h.integrable (by exact (integrable_fermiKernel_sq 1).ofReal), hat, hat,
    hat, ← integral_sub (integrable_fourierWave_mul h.integrable) (integrable_fourierWave_mul int),
    ← integral_const_mul, neg_neg]
  --> ⊢ ∫ (a : Space), ↑ν * (fourierWave z a * g a - fourierWave z a * (↑(structureFactor ‖a‖) * g a)) = ∫ (x : Space), fourierWave z x * (g x * hat (fun x => ↑(fermiKernel 1 x ^ 2)) x)
  exact integral_congr_ae
    ((volume.ae_ne 0).mono fun k hk => by simp only [hat_fermiKernel_sq hk]; /-> k : Space;  hk : k ≠ 0  ⊢ ↑ν * (fourierWave z k * g k - fourierWave z k * (↑(structureFactor ‖k‖) * g k)) = fourierWave z k * (g k * (↑ν * (1 - ↑(structureFactor ‖k‖)))) -/ ring)

/-- A power of the structure factor only multiplies the radial profile. -/
theorem structureOp_pow_panelVec (hm : m.natAbs ≤ l) (hp : Continuous p) :
    (structureOp ^ n) (panelVec c l m p) = panelVec c l m fun q => structureFactor q ^ n * p q := by
  induction n with
  --> ⊢ (structureOp ^ 0) (panelVec c l m p) = panelVec c l m fun q => structureFactor q ^ 0 * p q
  | zero => simp
  | succ n ih =>
    --> ih : (structureOp ^ n) (panelVec c l m p) = panelVec c l m fun q => structureFactor q ^ n * p q
    --> ⊢ (structureOp ^ (n + 1)) (panelVec c l m p) = panelVec c l m fun q => structureFactor q ^ (n + 1) * p q
    rw [pow_succ', mul_apply_eq_comp, ih]
    --> ⊢ structureOp (panelVec c l m fun q => structureFactor q ^ n * p q) = …
    refine (hasHat_panelVec hm (by fun_prop)).structureOp.unique (hasHat_panelVec hm (by fun_prop))
      fun k => ?_
    --> k : Space
    --> ⊢ ↑(structureFactor ‖k‖) * panelHat c l m (fun q => structureFactor q ^ n * p q) k = panelHat c l m (fun q => structureFactor q ^ (n + 1) * p q) k
    push_cast [panelHat, Set.indicator_mul_right _ _ p]
    --> ⊢ ↑(structureFactor ‖k‖) * ((-1) ^ l * (↑√1.5 / (4 * ↑π)) * (↑(structureFactor ‖k‖) ^ n * ↑((panel c).indicator p ‖k‖) / ↑‖k‖) * sphY l m (‖k‖⁻¹ • k)) = (-1) ^ l * (↑√1.5 / (4 * ↑π)) * (↑(structureFactor ‖k‖) ^ (n + 1) * ↑((panel c).indicator p ‖k‖) / ↑‖k‖) * sphY l m (‖k‖⁻¹ • k)
    ring

/-- The matrix of a power of the structure factor, on an odd panel. -/
theorem integral_profiles (s : ℕ) (hn : n < 3) (hj : j < sea_most_terms) (hk : k < sea_most_terms) :
    (∫ q in panel (1 + 2 * s), sea_profile (1 + 2 * s) l j q *
        (structureFactor q ^ n * sea_profile (1 + 2 * s) c k q)) / 2 =
      if s = 0 then sea_metric n j k else if j = k then 1 else 0 := by
  rw [integral_panel (by omega), mul_div_cancel_left₀ _ two_ne_zero, ← intervalMean_zonal_mul]
  --> ⊢ (intervalMean fun x => sea_profile (1 + 2 * s) l j (↑(1 + 2 * s) + x) * (structureFactor (↑(1 + 2 * s) + x) ^ n * sea_profile (1 + 2 * s) c k (↑(1 + 2 * s) + x))) = if s = 0 then sea_metric n j k else intervalMean fun x => zonal j x * zonal k x
  simp only [sea_metric, sea_node_structure, sea_node_zonal, sea_zonal_eq]
  --> ⊢ … = if s = 0 then ∑ x ∈ range (sea_nodes 1), sea_test j x * (sea_structure (1 + sea_node 1 x) ^ n * zonal k (sea_node 1 x)) else …
  rw [(((isPolynomial_structure.comp (.linear (1 + ·))).pow n).mul (isPolynomial_zonal k)).sum_test
    (by omega)]
  --> ⊢ … = if s = 0 then intervalMean fun x => zonal j x * (sea_structure (1 + x) ^ n * zonal k x) else …
  split_ifs with h <;> refine intervalMean_congr fun x hx => ?_
  --> h : s = 0;  x : ℝ;  hx : x ∈ Set.Icc (-1) 1
  --> ⊢ sea_profile (1 + 2 * s) l j (↑(1 + 2 * s) + x) * (structureFactor (↑(1 + 2 * s) + x) ^ n * sea_profile (1 + 2 * s) c k (↑(1 + 2 * s) + x)) = zonal j x * (sea_structure (1 + x) ^ n * zonal k x)
  · simp [h, profile_eq, structureFactor, show 1 + x ≤ 2 by grind]
  --> h : ¬s = 0;  x : ℝ;  hx : x ∈ Set.Icc (-1) 1  ⊢ … = zonal j x * zonal k x
  · rw [structureFactor_eq_one (by grw [← show 1 ≤ s by omega, ← hx.1]; norm_num)];
    --> ⊢ … * (1 ^ n * …) = zonal j x * zonal k x
    simp [profile_eq]

end Jellium.Sharp.Sea

end

end Jellium.Upper.Sharp.Sea.StructureFactor

section Jellium.Upper.Sharp.Brake.Design

/-!
# The brake of the certificate, its form and its risk

The general bound of `Upper/Brake` leaves us many choices: the phase, the defect, the window and its
ceiling, and the weights in Young's inequality. Here we take them from the certificate, with heat
kernels throughout. Then we verify that `Terms.py` and `Risks.py` evaluate that bound.

## Main statements

* `RiskChecks.admits`: the rows of the checker are the form of this design.
* `RiskChecks.bound_eq`: `brake_own` has the constants of the bound.
* `RiskChecks.risk_le`: `brake_risk` bounds the risk of crowds.
-/

open MeasureTheory Finset Real Numerics Jellium.Math Jellium.Kick Jellium.Brake
open scoped Shortcuts

noncomputable section

namespace Jellium.Sharp.Brake

/-- The assertions of `Risks.py`, and those that it imports. -/
structure RiskChecks : Prop extends TermChecks where
  blur_pos : 0 < brake_blur
  portions : brake_portions < 1
  longest : ∀ i < brake_count, brake_time i ≤ brake_longest
  tests : ∀ g < 3, 0 < brake_mass g ∧ 0 < brake_portion g ∧ 0 < brake_slack g ∧
    brake_blur < brake_alarm g
  peaks : ∀ g < 3,
    (1 + brake_slack g) * (brake_mass g * brake_peak (brake_alarm g - brake_blur)) < 5 / 2

/-- The kernel `v` of the phase (0), or the kernel `l` of its defect (1), before we convolve them
with the root of the window. -/
def heatSum (which : ℕ) : Kernel := ∑ i : Fin brake_count, brake_share which i • heat (brake_time i)

/-- The pair potential in the bound on the squared force, as the checker has it. -/
def forcePotential : Kernel :=
  ∑ i : Fin brake_count, ∑ j : Fin brake_count, (brake_share 0 i * brake_share 0 j) •
    ∑ k ∈ range 7, heatPoly (brake_kind_rate k (brake_time i) (brake_time j))
      (brake_potential k (brake_time i) (brake_time j))

/-- The form of the certificate. -/
def dataForm : Form := fun i => (2⁻¹ : ℝ) • row i 0

namespace RiskChecks

variable (H : RiskChecks)
include H

theorem alarm_pos (g : ℕ) (hg : g < 3 := by decide) :
    0 < brake_load g ∧ 0 < brake_alarm g ∧ 0 < heatPeak (brake_alarm g) :=
  have ⟨mass, portion, _, time⟩ := H.tests g hg
  ⟨mul_pos portion mass, H.blur_pos.trans time, heatPeak_pos (H.blur_pos.trans time)⟩

theorem force_nonneg : 0 ≤ brake_force := by
  have ⟨_, _, _⟩ := H.alarm_pos 2
  --> left✝¹ : 0 < brake_load 2;  left✝ : 0 < brake_alarm 2;  right✝ : 0 < heatPeak (brake_alarm 2)
  simp only [brake_force, brake_steepest, brake_peak_eq, heatPeak, gaussianMass]
  --> ⊢ 0 ≤ (∑ x ∈ range brake_count, |brake_share 0 x| * ((√(π / (4 * (brake_time x + brake_window))⁻¹) ^ 3)⁻¹ * max (√(1 / (2 * (brake_time x + brake_window)))) (2 / (brake_time x + brake_window)))) / (brake_load 2 / 2 * (√(π / (4 * brake_alarm 2)⁻¹) ^ 3)⁻¹)
  positivity

/-- All the choices for the general bound. -/
@[simps]
def design : Design where
  root := heat brake_window
  ceiling := brake_ceiling
  rate := brake_load 0
  near := (brake_load 1 / 2) • heat (brake_alarm 1)
  far := (brake_load 2 / 2) • heat (brake_alarm 2)
  μ := brake_mix
  α := brake_young 0
  β := brake_young 1
  γ := brake_young 2
  C₁ := brake_force
  C₂ := brake_shifted
  even := (isRadial_heat H.window_pos).even
  nonneg x :=
    have each (g hg) :=
      (mul_pos (half_pos (H.alarm_pos g hg).1) (heat_pos (H.alarm_pos g hg).2.1 x)).le
    ⟨heat_convolution H.window_pos H.window_pos ▸ (heat_pos (H.alarm_pos 0).2.1 x).le,
      each 1 (by decide), each 2 (by decide)⟩
  pos := ⟨H.ceiling_pos, (H.alarm_pos 0).1⟩
  weights := by
    --> ⊢ 0 ≤ brake_mix ∧ 0 < brake_young 0 ∧ 0 < brake_young 1 ∧ 0 < brake_young 2 ∧ 0 ≤ brake_force ∧ 0 ≤ brake_shifted
    have ⟨_, _, _, _, _⟩ := And.intro H.window_pos (And.intro H.mix_pos H.young_pos)
    --> left✝³ : 0 < brake_window;  left✝² : 0 < brake_mix;  left✝¹ : 0 < brake_young 0
    --> left✝ : 0 < brake_young 1;  right✝ : 0 < brake_young 2
    have ⟨⟨_, _, _⟩, ⟨_, _, _⟩, _⟩ :=
      And.intro (H.alarm_pos 0) (And.intro (H.alarm_pos 1) H.force_nonneg)
    --> left✝³ : 0 < brake_load 0;  left✝² : 0 < brake_alarm 0;  right✝² : 0 < heatPeak (brake_alarm 0)
    --> left✝¹ : 0 < brake_load 1;  left✝ : 0 < brake_alarm 1;  right✝¹ : 0 < heatPeak (brake_alarm 1)
    --> right✝ : 0 ≤ brake_force
    rw [brake_shifted, brake_peak_eq]
    --> ⊢ 0 ≤ brake_mix ∧ 0 < brake_young 0 ∧ 0 < brake_young 1 ∧ 0 < brake_young 2 ∧ 0 ≤ brake_force ∧ 0 ≤ brake_force * heatPeak (brake_alarm 0) / (brake_load 1 / 2 * heatPeak (brake_alarm 1))
    and_intros <;> positivity

theorem design_gain : H.design.gain = brake_gain := rfl

theorem times (i : Fin brake_count) : 0 < brake_time i := H.time_pos i i.2

theorem heatSum_even (which : ℕ) : mirror (heatSum which) = heatSum which := by
  simp only [heatSum, map_sum, map_smul, (isRadial_heat (H.times _)).even]

/-- The phase itself is a sum of heat kernels. -/
theorem phase_eq :
    heatSum 0 ⋆ heat brake_window =
      ∑ i : Fin brake_count, brake_share 0 i • heat (brake_time i + brake_window) := by
  simp [heatSum, heat_convolution (H.times _) H.window_pos]

/-- The crude bounds hold for each component of the force. -/
theorem covers (c : Fin 3) : H.design.Covers (∂[c] (heatSum 0)) := by
  have ⟨⟨_, two, _⟩, ⟨_, near, _⟩, _, far, _⟩ :=
    And.intro (H.alarm_pos 0) (And.intro (H.alarm_pos 1) (H.alarm_pos 2))
  --> left✝² : 0 < brake_load 0;  two : 0 < brake_alarm 0;  right✝² : 0 < heatPeak (brake_alarm 0)
  --> left✝¹ : 0 < brake_load 1;  near : 0 < brake_alarm 1;  right✝¹ : 0 < heatPeak (brake_alarm 1)
  --> left✝ : 0 < brake_load 2;  far : 0 < brake_alarm 2;  right✝ : 0 < heatPeak (brake_alarm 2)
  have ⟨h, _, _⟩ := And.intro H.window_pos
    (And.intro H.force_nonneg ((H.time_pos 0 H.count_pos).trans_le (H.longest 0 H.count_pos)))
  --> h : 0 < brake_window;  left✝ : 0 ≤ brake_force;  right✝ : 0 < brake_longest
  have left (a k l) : ∂[a] k ⋆ l = ∂[a] (k ⋆ l) := eq_of_symbol (by simp [mul_assoc])
  -- The force and its derivatives are below one wide Gaussian.
  have wide (T : Kernel →L[ℝ] Kernel) (x)
      (le : ∀ τ > 0, |T (heat τ) x| ≤ brake_steepest τ * gaussian (8 * τ)⁻¹ x) :
      |T (heatSum 0 ⋆ heat brake_window) x| ≤
        brake_force * (brake_load 2 / 2 * heatPeak (brake_alarm 2)) *
          gaussian (8 * (brake_longest + brake_window))⁻¹ x := by
    rw [H.phase_eq, brake_force, brake_peak_eq, div_mul_cancel₀ _ (by positivity), sum_range,
      sum_mul]
    --> ⊢ |(T (∑ i, brake_share 0 ↑i • heat (brake_time ↑i + brake_window))) x| ≤ ∑ i, |brake_share 0 ↑i| * brake_steepest (brake_time ↑i + brake_window) * …
    simp only [map_sum, map_smul, _root_.sum_apply, smul_apply, smul_eq_mul]
    --> ⊢ |∑ x_1, brake_share 0 ↑x_1 * (T (heat (brake_time ↑x_1 + brake_window))) x| ≤ …
    refine (abs_sum_le_sum_abs ..).trans (sum_le_sum fun i _ => ?_)
    --> i : Fin brake_count;  x✝ : i ∈ univ
    --> ⊢ |brake_share 0 ↑i * (T (heat (brake_time ↑i + brake_window))) x| ≤ …
    have ⟨_, _⟩ := And.intro (H.times i) (H.longest i i.2)
    --> left✝ : 0 < brake_time ↑i;  right✝ : brake_time ↑i ≤ brake_longest
    grw [abs_mul, le _ (by positivity), mul_assoc]
    --> ⊢ |brake_share 0 ↑i| * (… * gaussian (8 * (brake_time ↑i + brake_window))⁻¹ x) ≤ |brake_share 0 ↑i| * (brake_steepest (brake_time ↑i + brake_window) * …)
    simp only [brake_steepest, brake_peak_eq, heatPeak, gaussianMass, gaussian]
    --> ⊢ |brake_share 0 ↑i| * ((√(π / (4 * (brake_time ↑i + brake_window))⁻¹) ^ 3)⁻¹ * max (√(1 / (2 * (brake_time ↑i + brake_window)))) (2 / (brake_time ↑i + brake_window)) * rexp (-… * ‖x‖ ^ 2)) ≤ |brake_share 0 ↑i| * ((√(π / (4 * (brake_time ↑i + brake_window))⁻¹) ^ 3)⁻¹ * max (√(1 / (2 * (brake_time ↑i + brake_window)))) (2 / (brake_time ↑i + brake_window)) * rexp (-… * ‖x‖ ^ 2))
    gcongr
  simp only [brake_steepest, brake_peak_eq] at wide
  --> wide : ∀ (T : Kernel →L[ℝ] Kernel) (x : Space), (∀ τ > 0, |(T (heat τ)) x| ≤ heatPeak τ * max (√(1 / (2 * τ))) (2 / τ) * gaussian (8 * τ)⁻¹ x) → …
  have first (x) := wide ∂[c] x fun τ hτ => (abs_along_heat_le hτ c c x).1
  -- The triangle inequality shares the Gaussian out between two points.
  --> first : ∀ (x : Space), |(∂[c] ((Brake.convolution (heatSum 0)) (heat brake_window))) x| ≤ brake_force * (brake_load 2 / 2 * heatPeak (brake_alarm 2)) * gaussian (8 * (brake_longest + brake_window))⁻¹ x
  have split (x y) :
      gaussian (8 * (brake_longest + brake_window))⁻¹ (y - x) * gaussian (4 * brake_alarm 0)⁻¹ x ≤
        gaussian (4 * brake_alarm 1)⁻¹ x * gaussian (4 * brake_alarm 2)⁻¹ y := by
    simp (disch := decide) only [gaussian, ← exp_add, exp_le_exp, brake_alarm, ite_eq_left,
      ite_eq_right, neg_mul]
    --> ⊢ -(… * ‖y - x‖ ^ 2) + -((4 * (brake_window + brake_window))⁻¹ * ‖x‖ ^ 2) ≤ -((4 * (4 * brake_window))⁻¹ * ‖x‖ ^ 2) + -((4 * (2 * (brake_longest + brake_window) + 4 * brake_window))⁻¹ * ‖y‖ ^ 2)
    grw [norm_le_norm_sub_add y x]
    --> ⊢ … ≤ … + -(… * (‖y - x‖ + ‖x‖) ^ 2)
    field_simp
    --> ⊢ 4 * (-(brake_window * ‖y - x‖ ^ 2 * 4 * (1 + 1)) + -(8 * (brake_longest + brake_window) * ‖x‖ ^ 2)) * ((brake_longest + brake_window) * 2 + brake_window * 4) ≤ 8 * (brake_longest + brake_window) * (1 + 1) * (-(‖x‖ ^ 2 * ((brake_longest + brake_window) * 2 + brake_window * 4)) + -(brake_window * 4 * (‖y - x‖ + ‖x‖) ^ 2))
    linarith [sq_nonneg (2 * brake_window * ‖y - x‖ - (brake_longest + brake_window) * ‖x‖)]
  have own (y) := mul_le_mul_of_nonneg_left (split 0 y)
    (by positivity : 0 ≤ brake_force * (brake_load 2 / 2 * heatPeak (brake_alarm 2)))
  --> own : ∀ (y : Space), brake_force * (brake_load 2 / 2 * heatPeak (brake_alarm 2)) * (gaussian (8 * (brake_longest + brake_window))⁻¹ (y - 0) * gaussian (4 * brake_alarm 0)⁻¹ 0) ≤ brake_force * (brake_load 2 / 2 * heatPeak (brake_alarm 2)) * (gaussian (4 * brake_alarm 1)⁻¹ 0 * gaussian (4 * brake_alarm 2)⁻¹ y)
  simp only [show ∀ a, gaussian a (0 : Space) = 1 by simp [gaussian], sub_zero, mul_one,
    one_mul] at own
  --> own : ∀ (y : Space), … * gaussian … y ≤ … * gaussian (4 * brake_alarm 2)⁻¹ y
  refine ⟨by rw [mirror_along, H.heatSum_even], ?_, ?_, ?_⟩ <;>
    simp only [design, left, smul_apply, smul_eq_mul, heat_apply far]
  --> ⊢ ∀ (x : Space), |(∂[c] ((Brake.convolution (heatSum 0)) (heat brake_window))) x| ≤ brake_force * (brake_load 2 / 2 * (heatPeak (brake_alarm 2) * gaussian (4 * brake_alarm 2)⁻¹ x))
  · exact fun x => (first x).trans ((own x).trans_eq (by ring))
  --> ⊢ ∀ (a : Fin 3) (x : Space), |(∂[a] (∂[c] ((Brake.convolution (heatSum 0)) (heat brake_window)))) x| ≤ brake_force * (brake_load 2 / 2 * (heatPeak (brake_alarm 2) * gaussian (4 * brake_alarm 2)⁻¹ x))
  · exact fun a x => (wide (∂[a] ∘L ∂[c]) x fun τ hτ => (abs_along_heat_le hτ a c x).2).trans
      ((own x).trans_eq (by ring))
  --> ⊢ ∀ (x y : Space), |(∂[c] ((Brake.convolution (heatSum 0)) (heat brake_window))) (y - x)| * ((Brake.convolution (heat brake_window)) (heat brake_window)) x ≤ brake_shifted * (brake_load 1 / 2 * (heat (brake_alarm 1)) x) * (brake_load 2 / 2 * (heatPeak (brake_alarm 2) * gaussian (4 * brake_alarm 2)⁻¹ y))
  intro x y
  --> x y : Space
  have := gaussian_pos (4 * brake_alarm 0)⁻¹ x
  --> this : 0 < gaussian (4 * brake_alarm 0)⁻¹ x
  grw [heat_convolution h h, show brake_window + brake_window = brake_alarm 0 from rfl,
    heat_apply two, heat_apply near, first, mul_mul_mul_comm, split, brake_shifted, brake_peak_eq]
  --> ⊢ brake_force * (brake_load 2 / 2 * heatPeak (brake_alarm 2)) * heatPeak (brake_alarm 0) * (gaussian (4 * brake_alarm 1)⁻¹ x * gaussian (4 * brake_alarm 2)⁻¹ y) ≤ brake_force * heatPeak (brake_alarm 0) / (brake_load 1 / 2 * heatPeak (brake_alarm 1)) * (brake_load 1 / 2 * (heatPeak (brake_alarm 1) * gaussian (4 * brake_alarm 1)⁻¹ x)) * …
  exact le_of_eq (by field)

/-! ### The form -/

/-- The potentials of the three components add up to Gaussians of seven kinds. -/
theorem sum_potential (r : Space) :
    ∑ c, H.design.potential brake_density (∂[c] (heatSum 0)) (⇑·) r = forcePotential r := by
  have ⟨h, time⟩ := And.intro H.window_pos H.times
  --> h : 0 < brake_window;  time : ∀ (i : Fin brake_count), 0 < brake_time ↑i
  have bend {τ} (hτ : 0 < τ) (a b) :
      ∂[a] (∂[b] (heat τ)) 0 = if a = b then -heatPeak τ / (2 * τ) else 0 := by
    simp [(isRadial_heat hτ).hessian_eq]; /-> ⊢ (if a = b then -(2 * (heatPeak τ * (τ⁻¹ * 4⁻¹))) else 0) = if a = b then -heatPeak τ / (2 * τ) else 0 -/ grind
  have later (i) := add_pos (time i) h
  --> later : ∀ (i : Fin brake_count), 0 < brake_time ↑i + brake_window
  rw [H.design.sum_potential (H.heatSum_even 0)
    (c := ∑ i : Fin brake_count, brake_share 0 i *
      (-heatPeak (brake_time i + brake_window) / (2 * (brake_time i + brake_window))))
    fun a b => by simp [H.phase_eq, bend (later _)]]
  have square (c : Fin brake_count → ℝ) (k : _ → Kernel) :
      (∑ i, c i • k i) ⋆ ∑ j, c j • k j = ∑ i, ∑ j, (c i * c j) • (k i ⋆ k j) := by
    rw [LinearMap.map_sum₂]; /-> ⊢ ∑ i, (Brake.convolution (c i • k i)) (∑ j, c j • k j) = … -/ simp [smul_smul, mul_comm]
  simp only [design_root, H.phase_eq, design_gain, mul_comm _ (negLaplacian (∑ _, _) r), mul_pow]
  simp only [heatSum, square, heat_convolution, h, time, later]
  simp only [forcePotential, map_sum, map_smul, _root_.sum_apply, smul_apply, smul_eq_mul, sq,
    Fin.sum_univ_three, sum_mul_sum]
  simp only [mul_sum univ, sum_mul, sum_div, ← sum_add_distrib]
  -- Everything is bilinear, and for two heat kernels we know both pointwise products.
  refine sum_congr rfl fun i _ => sum_congr rfl fun j _ => ?_
  --> i : Fin brake_count;  x✝¹ : i ∈ univ;  j : Fin brake_count;  x✝ : j ∈ univ  ⊢ (long)
  have hessians := (heat_products (later i) (later j) r).1
  have window := (heat_products (add_pos h h) (add_pos (time i) (time j)) r).2
  have both : brake_window + brake_window + (brake_time i + brake_time j) =
      brake_time i + brake_window + (brake_time j + brake_window) := by ring
  rw [(isRadial_heat (add_pos h h)).negLaplacian.eq 0, (isRadial_heat (add_pos h h)).eq 0]
  simp [sum_range_succ, Fin.sum_univ_three, heatPoly, quartic, brake_potential, brake_kind_rate,
    brake_peak_eq, both, add_add_add_comm _ _ brake_window brake_window] at hessians window ⊢
  linear_combination brake_share 0 i * brake_share 0 j * (brake_mix / 2) *
    (hessians + 3 * brake_gain * brake_ceiling / 2 * window)

/-- The checker has the right form. -/
theorem dataForm_eq :
    dataForm = H.design.form brake_density (heatSum 0) (heatSum 1) forcePotential := by
  have ⟨h, time, _⟩ := And.intro H.window_pos (And.intro H.times H.count_pos)
  --> h : 0 < brake_window;  time : ∀ (i : Fin brake_count), 0 < brake_time ↑i;  right✝ : 0 < brake_count
  refine funext fun n => congrArg ((2⁻¹ : ℝ) • ·) (eq_of_symbol fun q => ?_)
  --> n : Fin 3;  q : Space
  --> ⊢ (symbol q) (row (↑n) 0) = (symbol q) ((![forcePotential, (Brake.convolution (heatSum 0)) H.design.root, 0] + ∑ c, ((1 / (4 * H.design.α)) • defectForm H.design.μ (∂[c] (H.design.midrange brake_density (heatSum 0))) (∂[c] (H.design.midrange brake_density (heatSum 1))) + (H.design.gain ^ 2 / (4 * H.design.β)) • defectForm H.design.μ (∂[c] (heatSum 0)) (∂[c] (heatSum 1)))) n)
  have kinds (i j : Fin brake_count) (k) : 0 < brake_kind_rate k (brake_time i) (brake_time j) := by
    have ⟨_, _⟩ := And.intro (time i) (time j)
    --> left✝ : 0 < brake_time ↑i;  right✝ : 0 < brake_time ↑j
    simp only [brake_kind_rate]; positivity
  let f (w) (i : Fin brake_count) := symbol q (brake_share w i • heat (brake_time i))
  let fee : ℂ := ‖q‖ ^ 2 * ∑ k ∈ range 3, brake_fee k * (gaussian brake_window q : ℂ) ^ (2 * k)
  -- First for each pair of heat kernels.
  trans ∑ i : Fin brake_count, ∑ j : Fin brake_count,
    ![symbol q ((brake_share 0 i * brake_share 0 j) •
          ∑ k ∈ range 7, heatPoly (brake_kind_rate k (brake_time i) (brake_time j))
            (brake_potential k (brake_time i) (brake_time j))) +
        fee * (f 0 i * f 0 j + f 1 i * f 1 j),
      f 0 i * (gaussian brake_window q / brake_count) + fee * brake_mix * (f 1 i * f 0 j),
      fee * brake_mix ^ 2 * (f 0 i * f 0 j)] n
  --> ⊢ (symbol q) (row (↑n) 0) = ∑ i, ∑ j, ![(symbol q) ((brake_share 0 ↑i * brake_share 0 ↑j) • ∑ k ∈ range 7, heatPoly (brake_kind_rate k (brake_time ↑i) (brake_time ↑j)) (brake_potential k (brake_time ↑i) (brake_time ↑j))) + fee * (f 0 i * f 0 j + f 1 i * f 1 j), f 0 i * (↑(gaussian brake_window q) / ↑brake_count) + fee * ↑brake_mix * (f 1 i * f 0 j), fee * ↑brake_mix ^ 2 * (f 0 i * f 0 j)] n
  · rw [row, sum_terms fun τ c => heatPoly (τ - (0 : ℕ)) (c n)]
    --> ⊢ (symbol q) (∑ i ∈ range brake_count, ∑ j ∈ range brake_count, ∑ k ∈ range 7, heatPoly (brake_kind_rate k (brake_time i) (brake_time j) - ↑0) ((fun x => brake_kind_coefficient x k i j) ↑n)) = …
    simp only [sum_range (n := brake_count), map_sum, map_smul, Nat.cast_zero, sub_zero,
      symbol_heatPoly (kinds ..), ← gaussian.eq_1, f, fee, symbol_heat (time _)]
    refine sum_congr rfl fun i _ => sum_congr rfl fun j _ => ?_
    --> i : Fin brake_count;  x✝¹ : i ∈ univ;  j : Fin brake_count;  x✝ : j ∈ univ  ⊢ (long)
    have none (k) : brake_fee (k + 3) = 0 := by simp [brake_fee]
    fin_cases n <;> simp [sum_range_succ, brake_kind_coefficient, brake_kind_rate, none,
      two_mul, gaussian_add] <;> ring
  -- The sums over the two heat kernels factorise, into the transforms of the two defects.
  --> ⊢ ∑ i, ∑ j, ![(symbol q) ((brake_share 0 ↑i * brake_share 0 ↑j) • ∑ k ∈ range 7, heatPoly (brake_kind_rate k (brake_time ↑i) (brake_time ↑j)) (brake_potential k (brake_time ↑i) (brake_time ↑j))) + fee * (f 0 i * f 0 j + f 1 i * f 1 j), f 0 i * (↑(gaussian brake_window q) / ↑brake_count) + fee * ↑brake_mix * (f 1 i * f 0 j), fee * ↑brake_mix ^ 2 * (f 0 i * f 0 j)] n = …
  have real (w) : (starRingEnd ℂ) (symbol q (heatSum w)) = symbol q (heatSum w) := by
    rw [← symbol_mirror, H.heatSum_even]
  have total (w) : ∑ i, f w i = symbol q (heatSum w) := (map_sum ..).symm
  have norm : (‖q‖ : ℂ) ^ 2 = ∑ a, -(Complex.I * q a) ^ 2 := by
    simpa [mul_pow] using congrArg Complex.ofReal (EuclideanSpace.real_norm_sq_eq q)
  clear_value f
  fin_cases n <;> dsimp <;>
    simp only [sum_add_distrib, ← mul_sum, ← sum_mul, ← map_sum, ← forcePotential.eq_1, total] <;>
    simp [defectForm, Design.midrange, Fin.sum_univ_three, fee, sum_range_succ, brake_fee,
      design_gain, symbol_heat h, real, norm, mul_div_cancel₀, H.count_pos.ne'] <;> ring

/-- The derivatives of a kernel of the form at the origin. -/
theorem exists_radial (i : Fin 3) :
    ∃ φ, IsRadial (dataForm i) φ ∧ ∀ n, φ n 0 = 2⁻¹ * brake_origin i n :=
  ⟨_, (H.isRadial_row i zero_le_two).smul 2⁻¹, by simp [sum_range_succ, brake_origin]⟩

/-- The general bound applies to the phase and the form of the certificate. -/
theorem admits : H.design.Admits brake_density (heatSum 0) dataForm (-brake_origin 2 1) := by
  choose φ radial origin using H.exists_radial
  --> φ : Fin 3 → ℕ → ℝ → ℝ;  radial : ∀ (i : Fin 3), IsRadial (dataForm i) (φ i)
  --> origin : ∀ (i : Fin 3) (n : ℕ), φ i n 0 = 2⁻¹ * brake_origin (↑i) n
  exact ⟨⟨neg_nonneg.2 H.origin, (radial 1).even, by simp [(radial 2).hessian_eq, origin]⟩,
    H.heatSum_even 0, H.covers, _, _, H.dataForm_eq, (funext H.sum_potential).symm⟩

/-- The constants of the general bound are the checker's. -/
theorem bound_eq (t b : ℝ) :
    H.design.bound brake_density dataForm (-brake_origin 2 1) t b brake_risk =
      t + brake_own t + b - brake_density * ∫ r, dataForm 0 r := by
  choose φ radial origin using H.exists_radial
  --> φ : Fin 3 → ℕ → ℝ → ℝ;  radial : ∀ (i : Fin 3), IsRadial (dataForm i) (φ i)
  --> origin : ∀ (i : Fin 3) (n : ℕ), φ i n 0 = 2⁻¹ * brake_origin (↑i) n
  have h := H.window_pos
  --> h : 0 < brake_window
  have window (a) : ∂[a] (heat brake_window) ⋆ mirror (∂[a] (heat brake_window)) =
      -∂[a] (∂[a] (heat brake_window ⋆ heat brake_window)) :=
    eq_of_symbol fun _ => by simp [(isRadial_heat h).even]; /-> a : Fin 3;  x✝ : Space  ⊢ Complex.I * ↑(x✝.ofLp a) * (symbol x✝) (heat brake_window) * (Complex.I * ↑(x✝.ofLp a) * (symbol x✝) (heat brake_window)) = Complex.I * ↑(x✝.ofLp a) * (Complex.I * ↑(x✝.ofLp a) * ((symbol x✝) (heat brake_window) * (symbol x✝) (heat brake_window))) -/ ring
  rw [Design.bound, (radial 0).eq 0, (radial 2).negLaplacian.eq,
    (radial 2).negLaplacian.negLaplacian.eq]
  simp only [Design.premium, Design.contractionPremium, design_root, window, heat_convolution h h]
  simp [(isRadial_heat (add_pos h h)).hessian_eq, (isRadial_heat (add_pos h h)).eq, origin,
    brake_own, brake_premium, brake_alarm, brake_peak_eq, design_gain]
  ring

/-! ### The risk -/

/-- **The risk of crowds in the moved seas** is at most what the checker computes. -/
theorem risk_le {e : Fin 3 → Space} (he : cellVolume e = 3 * π ^ 2) {k : Kernel}
    (speed : ∫ r, ‖r‖ ^ 2 * k r ^ 2 ≤ brake_speed) (S : ℕ → State e)
    (tails : HasTails S (fun _ => 1) k) :
    ∀ᶠ j in Filter.atTop, (S j).mean (H.design.risk e (S j).n) ≤ brake_risk := by
  have density : (cellVolume e)⁻¹ = brake_density := by rw [he, brake_density, one_div]
  -- The structure factor of the Fermi sea is at most `3 q / 4`.
  have slope (q : Space) (hq : q ≠ 0) :
      brake_density - (hat (fun r => (∑ _ : Bool, fermiKernel 1 r ^ 2 : ℝ)) q).re ≤
        3 / 4 * brake_density * ‖q‖ := by
    have le : Sea.structureFactor ‖q‖ ≤ 3 / 4 * ‖q‖ := by
      rw [Sea.structureFactor, sea_structure]
      --> ⊢ 3 / 4 * min ‖q‖ 2 - min ‖q‖ 2 ^ 3 / 16 ≤ 3 / 4 * ‖q‖
      linarith [min_le_left ‖q‖ 2, (by positivity : 0 ≤ min ‖q‖ 2 ^ 3)]
    simp only [Fintype.sum_bool, ← two_mul, Complex.ofReal_mul, hat_const_mul,
      Sea.hat_fermiKernel_sq hq]
    --> ⊢ brake_density - (↑2 * (↑Growth.ν * (1 - ↑(Sea.structureFactor ‖q‖)))).re ≤ 3 / 4 * brake_density * ‖q‖
    norm_cast
    --> ⊢ brake_density - 2 * (Growth.ν * (1 - Sea.structureFactor ‖q‖)) ≤ 3 / 4 * brake_density * ‖q‖
    rw [Growth.ν_eq, brake_density]
    --> ⊢ 1 / (3 * π ^ 2) - 2 * (1 / (6 * π ^ 2) * (1 - Sea.structureFactor ‖q‖)) ≤ 3 / 4 * (1 / (3 * π ^ 2)) * ‖q‖
    linear_combination le / (3 * π ^ 2)
  -- Each of the three tests has a bounded exponential moment.
  --> slope : ∀ (q : Space), q ≠ 0 → brake_density - (hat (fun r => ↑(∑ x, fermiKernel 1 r ^ 2)) q).re ≤ 3 / 4 * brake_density * ‖q‖
  have each (g) (hg : g ∈ range 3) : ∀ᶠ j in Filter.atTop, ∀ y,
      ∫ z, exp (localDensity e (S j).n z (brake_mass g • heat (brake_alarm g - brake_blur)) y) *
          ‖(S j).Ψ z‖ ^ 2 ∂(S j).all ≤
        exp (brake_log_moment g) := by
    rw [mem_range] at hg
    --> hg : g < 3
    obtain ⟨⟨mass, -, slack, time⟩, low⟩ := And.intro (H.tests g hg) (brake_peak_eq ▸ H.peaks g hg)
    --> low : (1 + brake_slack g) * (brake_mass g * heatPeak (brake_alarm g - brake_blur)) < 5 / 2
    --> mass : 0 < brake_mass g;  slack : 0 < brake_slack g;  time : brake_blur < brake_alarm g
    rw [← sub_pos] at time
    --> time : 0 < brake_alarm g - brake_blur
    have peak := mul_pos mass (heatPeak_pos time)
    --> peak : 0 < brake_mass g * heatPeak (brake_alarm g - brake_blur)
    refine tails _ _ _ _ (falls _) (fun x => ?_) slack low ?_
    --> x : Space  ⊢ … x ∈ Set.Icc 0 (brake_mass g * heatPeak (brake_alarm g - brake_blur))
    · rw [smul_apply, smul_eq_mul, heat_apply time, ← mul_assoc]
      --> ⊢ brake_mass g * … * gaussian (4 * (brake_alarm g - brake_blur))⁻¹ x ∈ Set.Icc 0 (brake_mass g * heatPeak (brake_alarm g - brake_blur))
      exact ⟨(mul_pos peak (gaussian_pos ..)).le,
        mul_le_of_le_one_right peak.le (gaussian_le_one (by positivity) x)⟩
    --> ⊢ logMoment volume (cellVolume e)⁻¹ (fun x => ∑ σ, fermiKernel ((fun x => 1) σ) x ^ 2) (⇑k) (fun x => (1 + brake_slack g) * … x) (brake_slack g) < brake_log_moment g
    simp only [smul_apply, smul_eq_mul, ← mul_assoc] at low ⊢
    --> low : (1 + brake_slack g) * brake_mass g * heatPeak (brake_alarm g - brake_blur) < 5 / 2
    --> ⊢ logMoment volume (cellVolume e)⁻¹ (fun x => ∑ x_1, fermiKernel 1 x ^ 2) (⇑k) (fun x => (1 + brake_slack g) * brake_mass g * (heat (brake_alarm g - brake_blur)) x) (brake_slack g) < brake_log_moment g
    rw [density, brake_log_moment, brake_peak_eq]
    exact lt_add_of_le_of_pos (logMoment_heat_le time (by positivity) slack low.le
      (integrable_finsetSum _ fun _ _ => integrable_fermiKernel_sq 1) slope speed) (by norm_num)
  -- The exponent in the risk is their blurred mixture.
  filter_upwards [(Filter.eventually_all_finset _).2 each] with j each
  --> j : ℕ
  --> each : ∀ i ∈ range 3, ∀ (y : Space), ∫ (z : Config ((S j).M + 2)), rexp (localDensity e (S j).n z (brake_mass i • heat (brake_alarm i - brake_blur)) y) * ‖(S j).Ψ z‖ ^ 2 ∂(S j).all ≤ rexp (brake_log_moment i)
  have ⟨⟨_, two, _⟩, blur, _⟩ :=
    And.intro (H.alarm_pos 0) (And.intro H.blur_pos (heatPeak_pos H.blur_pos))
  --> left✝ : 0 < brake_load 0;  two : 0 < brake_alarm 0;  right✝¹ : 0 < heatPeak (brake_alarm 0)
  --> blur : 0 < brake_blur;  right✝ : 0 < heatPeak brake_blur
  have window : heat brake_window ⋆ heat brake_window = heat (brake_alarm 0) :=
    heat_convolution H.window_pos H.window_pos
  choose _ portion _ wide using H.tests
  --> h✝¹ : ∀ g < 3, 0 < brake_mass g;  portion : ∀ g < 3, 0 < brake_portion g
  --> h✝ : ∀ g < 3, 0 < brake_slack g;  wide : ∀ g < 3, brake_blur < brake_alarm g
  have pos (g) (hg : g ∈ range 3) := portion g (mem_range.1 hg)
  --> pos : ∀ g ∈ range 3, 0 < brake_portion g
  refine (H.design.mean_risk_le (S j)
    (c := heatPeak brake_blur / (brake_load 0 * heatPeak (brake_alarm 0))) (pos · · |>.le)
    ⟨sum_pos pos (by simp), H.portions⟩ ?_ (heat_pos blur · |>.le) (integral_heat blur)
    (by positivity) (fun x => ?_) each).trans_eq ?_
  --> ⊢ H.design.alarm = (Brake.convolution (∑ g ∈ range 3, brake_portion g • brake_mass g • heat (brake_alarm g - brake_blur))) (heat brake_blur)
  · have blurred (g hg) := heat_convolution (sub_pos.2 (wide g hg)) blur
    --> blurred : ∀ g < 3, (Brake.convolution (heat (brake_alarm g - brake_blur))) (heat brake_blur) = heat (brake_alarm g - brake_blur + brake_blur)
    simp [Window.alarm, window, sum_range_succ, blurred, brake_load]
    --> ⊢ (brake_portion 0 * brake_mass 0) • heat (brake_alarm 0) + (2 • (brake_portion 1 * brake_mass 1 / 2) • heat (brake_alarm 1) + 2 • (brake_portion 2 * brake_mass 2 / 2) • heat (brake_alarm 2)) = brake_portion 0 • brake_mass 0 • heat (brake_alarm 0) + brake_portion 1 • brake_mass 1 • heat (brake_alarm 1) + brake_portion 2 • brake_mass 2 • heat (brake_alarm 2)
    module
  --> x : Space
  --> ⊢ (mirror (heat brake_blur)) x ≤ heatPeak brake_blur / (brake_load 0 * heatPeak (brake_alarm 0)) * H.design.alarm x
  · have := wide 0 three_pos
    --> this : brake_blur < brake_alarm 0
    simp only [Window.alarm, add_apply, smul_apply, smul_eq_mul]
    --> ⊢ (mirror (heat brake_blur)) x ≤ … * (H.design.rate * ((Brake.convolution H.design.root) H.design.root) x + 2 * (H.design.near x + H.design.far x))
    grw [← (H.design.nonneg x).2.1, ← (H.design.nonneg x).2.2, (isRadial_heat blur).even,
      design_root, design_rate, window, heat_apply blur, heat_apply two,
      show gaussian (4 * brake_blur)⁻¹ x ≤ gaussian (4 * brake_alarm 0)⁻¹ x by
        unfold gaussian; /-> ⊢ rexp (-(4 * brake_blur)⁻¹ * ‖x‖ ^ 2) ≤ rexp (-(4 * brake_alarm 0)⁻¹ * ‖x‖ ^ 2) -/ gcongr]
    --> ⊢ heatPeak brake_blur * gaussian (4 * brake_alarm 0)⁻¹ x ≤ … * (brake_load 0 * (heatPeak (brake_alarm 0) * gaussian (4 * brake_alarm 0)⁻¹ x) + 2 * (0 + 0))
    exact le_of_eq (by field)
  --> ⊢ H.design.riskFactor (cellVolume e)⁻¹ * (heatPeak brake_blur / (brake_load 0 * heatPeak (brake_alarm 0))) * (rexp (-1) / (1 - ∑ g ∈ range 3, brake_portion g)) * cellVolume e * ∑ g ∈ range 3, brake_portion g * rexp (brake_log_moment g) = brake_risk
  · rw [density, he, brake_risk, brake_peak_eq, Window.riskFactor]
    simp only [design, smul_apply, smul_eq_mul, integral_const_mul,
      integral_heat (H.alarm_pos 1).2.1, integral_heat (H.alarm_pos 2).2.1, brake_portions]
    congr 8; /-> ⊢ 2 * brake_density * (brake_load 1 / 2 * 1 + brake_load 2 / 2 * 1) = brake_density * (brake_load 1 + brake_load 2) -/ ring

end RiskChecks

end Jellium.Sharp.Brake

end

end Jellium.Upper.Sharp.Brake.Design

section Jellium.Upper.Sharp.Brake.Speed

/-!
# How fast the move carries the electrons

Our bound on crowds needs one number about the move: the integral of its squared velocity `|∇θ|²`
over all momenta. This is the second moment of the hops that generate it. The integrand is analytic
and has a Gaussian envelope, so the midpoint rule of `Speeds.py` converges exponentially
(`SpeedChecks.exists_hops`).
-/

open MeasureTheory Real Finset Numerics Jellium.Math Jellium.Kick Jellium.Brake
open scoped Shortcuts

namespace Jellium.Sharp.Brake

/-- The assertion of `Speeds.py`. -/
structure SpeedChecks : Prop where
  spacing_pos : 0 < brake_spacing
  spheres : 1 < move_steepness 1 * (brake_spacing * brake_spheres) ^ 2
  le : ∑ m ∈ range brake_spheres, brake_sphere (sharp_mid brake_spacing m) +
    brake_sphere_error
      (move_tube 1) (move_steepness 1) brake_spacing (brake_spacing * brake_spheres) ≤ brake_speed

/-- The squared gradient of the move's phase has a Gaussian envelope. -/
theorem tube_speed (E : EnvelopeChecks) :
    Tube (move_tube 1) (4 * (1 / move_steepness 1 + move_tube 1 ^ 2) * brake_derived ^ 2 *
        gaussian (move_steepness 1) ·)
      fun q => (4 * ‖q‖ ^ 2 * phase_value 1 2 (‖q‖ ^ 2) ^ 2 : ℝ) := by
  obtain ⟨tube, _, -, slopes⟩ := E.ranges 1 E.two
  --> tube : 0 < move_tube 1;  left✝ : 0 < move_steepness 1
  --> slopes : ∀ k < phase_size 2, (0 < move_slope 1 k ∧ move_slope 1 k < 1) ∧ move_steepness 1 ≤ move_slope 1 k / (2 * series_width (phase_first 2 + k) ^ 2)
  simp only [Complex.ofReal_mul, Complex.ofReal_pow (phase_value ..), phase_value_eq]
  --> ⊢ Tube (move_tube 1) … fun q => ↑4 * ↑(‖q‖ ^ 2) * phaseOfSq 1 2 ↑(‖q‖ ^ 2) ^ 2
  refine tube_of_square (g := fun t => 4 * t * phaseOfSq 1 2 t ^ 2)
    (β := fun x => _ * exp (_ * x ^ 2)) tube (by fun_prop) fun {t x y} ht hy => ?_
  -- The gradient is `2 q` times the derivative by `q²`, which has an envelope.
  --> t : ℂ;  x y : ℝ;  ht : IsSquareOf t x y;  hy : y ^ 2 ≤ move_tube 1 ^ 2
  --> ⊢ ‖4 * t * phaseOfSq 1 2 t ^ 2‖ ≤ … * rexp (-move_steepness 1 * x ^ 2)
  have derived : ‖phaseOfSq 1 2 t‖ ≤ brake_derived * exp (-move_steepness 1 * x ^ 2) := by
    rw [brake_derived, sum_mul]
    --> ⊢ ‖phaseOfSq 1 2 t‖ ≤ ∑ i ∈ range (phase_size 2), series_height 1 (phase_first 2 + i) (move_slope 1 i) * rexp (move_tube 1 ^ 2 / move_slope 1 i / (2 * series_width (phase_first 2 + i) ^ 2)) * rexp (-move_steepness 1 * x ^ 2)
    refine norm_sum_le_of_le _ fun k hk => ?_
    --> k : ℕ;  hk : k ∈ range (phase_size 2)
    --> ⊢ ‖(dataSeries 1 (phase_first 2 + k)).ofSq t‖ ≤ series_height 1 (phase_first 2 + k) (move_slope 1 k) * rexp (move_tube 1 ^ 2 / move_slope 1 k / (2 * series_width (phase_first 2 + k) ^ 2)) * rexp (-move_steepness 1 * x ^ 2)
    obtain ⟨⟨low, high⟩, rate⟩ := slopes k (mem_range.1 hk)
    --> rate : move_steepness 1 ≤ move_slope 1 k / (2 * series_width (phase_first 2 + k) ^ 2)
    --> low : 0 < move_slope 1 k;  high : move_slope 1 k < 1
    rw [mul_assoc, ← exp_add]
    --> ⊢ … ≤ … * rexp (move_tube 1 ^ 2 / move_slope 1 k / … + -move_steepness 1 * x ^ 2)
    refine (Series.norm_ofSq_le _ ht ⟨low, high⟩).trans
      (mul_le_mul_of_nonneg_left (exp_le_exp.2 ?_) (Series.height_nonneg _ ⟨low, high⟩))
    --> ⊢ (y ^ 2 / move_slope 1 k - move_slope 1 k * x ^ 2) / (2 * (dataSeries 1 (phase_first 2 + k)).width ^ 2) ≤ … + -move_steepness 1 * x ^ 2
    dsimp only [dataSeries]
    --> ⊢ … / … ≤ move_tube 1 ^ 2 / move_slope 1 k / (2 * series_width (phase_first 2 + k) ^ 2) + -move_steepness 1 * x ^ 2
    linear_combination x ^ 2 * rate +
      hy / move_slope 1 k / (2 * series_width (phase_first 2 + k) ^ 2)
  -- One of the two Gaussians absorbs the factor `q²`.
  have size : ‖t‖ ≤ (1 / move_steepness 1 + move_tube 1 ^ 2) * exp (move_steepness 1 * x ^ 2) := by
    grw [ht.2, hy, ← add_one_le_exp, ← sub_nonneg]; field_simp; ring_nf; /-> ⊢ 0 ≤ 1 + move_steepness 1 ^ 2 * move_tube 1 ^ 2 * x ^ 2 -/ positivity
  grw [norm_mul, norm_mul, norm_pow, derived, size, neg_mul, exp_neg, Complex.norm_ofNat]
  --> ⊢ 4 * (… * rexp (move_steepness 1 * x ^ 2)) * (brake_derived * (rexp (move_steepness 1 * x ^ 2))⁻¹) ^ 2 ≤ 4 * (1 / move_steepness 1 + move_tube 1 ^ 2) * brake_derived ^ 2 * (rexp (move_steepness 1 * x ^ 2))⁻¹
  exact le_of_eq (by field)

/-- The move of the certificate comes from hops whose second moment is at most `brake_speed`. -/
theorem SpeedChecks.exists_hops (H : SpeedChecks) (E : EnvelopeChecks) :
    ∃ k, Generates k dataMove.symbol ∧ ∫ r, ‖r‖ ^ 2 * k r ^ 2 ≤ brake_speed := by
  obtain ⟨θ, hθ⟩ := exists_kernel (isPhase_dataPhase 2).schwartz
  --> θ : Kernel;  hθ : ⇑θ = dataPhase 2
  have radial : IsRadial θ (phase_value · 2) := ⟨congrFun hθ, fun n s => by
    --> n : ℕ;  s : ℝ  ⊢ HasDerivAt (phase_value n 2) (phase_value (n + 1) 2 s) s
    simpa [← phase_value_eq] using (hasDerivAt_phaseOfSq n 2 s).real_of_complex⟩
  obtain ⟨k, hk, speed⟩ := exists_generates radial.even
  --> k : Kernel;  hk : Generates k fun q => Complex.exp (↑(θ q) * Complex.I)
  --> speed : ∫ (r : Space), ‖r‖ ^ 2 * k r ^ 2 = ((2 * π) ^ 3)⁻¹ * ∫ (q : Space), ∑ a, (∂[a] θ) q ^ 2
  simp only [hθ, ofReal_dataPhase] at hk
  --> hk : Generates k fun q => Complex.exp (phaseOfSq 0 2 ↑(‖q‖ ^ 2) * Complex.I)
  refine ⟨k, hk, speed.trans_le (H.le.trans' (sub_le_iff_le_add'.1 ((le_abs_self _).trans ?_)))⟩
  -- The integral is a Fourier transform at the origin, so the rule of spheres applies.
  --> ⊢ |(((2 * π) ^ 3)⁻¹ * ∫ (q : Space), ∑ a, (∂[a] θ) q ^ 2) - ∑ m ∈ range brake_spheres, brake_sphere (sharp_mid brake_spacing m)| ≤ brake_sphere_error (move_tube 1) (move_steepness 1) brake_spacing (brake_spacing * ↑brake_spheres)
  have key := norm_kernelOf_sub_spheres (tube_speed E) (E.ranges 1 E.two).2.1 (tube_speed E).norm_le
    H.spacing_pos H.spheres norm_zero.le
  have gradient (q) : ∑ a, ∂[a] θ q ^ 2 = 4 * ‖q‖ ^ 2 * phase_value 1 2 (‖q‖ ^ 2) ^ 2 := by
    simp only [radial.along_eq, mul_pow, ← sum_mul, ← mul_sum, ← EuclideanSpace.real_norm_sq_eq]
    --> ⊢ 2 ^ 2 * ‖q‖ ^ 2 * phase_value 1 2 (‖q‖ ^ 2) ^ 2 = 4 * ‖q‖ ^ 2 * phase_value 1 2 (‖q‖ ^ 2) ^ 2
    ring
  simp only [kernelOf, hat, show ∀ x, fourierWave 0 x = 1 by simp [fourierWave], one_mul,
    Dir.norm_smul, sq_abs, integral_complex_ofReal, integral_const, probReal_univ, one_smul,
    ← mul_add, sphereAlias, mul_zero, exp_zero, ← Complex.ofReal_mul, ← Complex.ofReal_sum,
    ← Complex.ofReal_sub, Complex.norm_real, gradient] at key ⊢
  --> ⊢ |(((2 * π) ^ 3)⁻¹ * ∫ (q : Space), 4 * ‖q‖ ^ 2 * phase_value 1 2 (‖q‖ ^ 2) ^ 2) - …| ≤ …
  exact key

end Jellium.Sharp.Brake

end Jellium.Upper.Sharp.Brake.Speed

section Jellium.Upper.Sharp.Brake.Slope

/-!
# Majorants of the gradient of the move's kernel

The current of a dipole contains the gradient of the kernel `w` of the move, and we must bound it at
complex points. The kernel is an entire function of the squared distance, so its gradient is the
position times a second radial kernel, `slopeKernel`. Since `w` is nearly a sum of spherical waves,
we differentiate that sum. We use Cauchy's estimate only for its error and for the far tail.

Our currents are still differences with a small step. So we state the results for difference
quotients, uniformly in their step.

## Main statements

* `SlopeChecks.steepness_le` bounds the gradient.
* `SlopeChecks.le_sizeTaper` puts the kernel and its gradient below one taper, and
  `covers_flowTaper` bounds its convolution with the kernel.
-/

open MeasureTheory Real Finset Numerics Jellium.Math Jellium.Kick Jellium.Growth
open Jellium.Brake (axis)
open Complex (I)
open scoped Shortcuts Nat

noncomputable section

namespace Jellium.Sharp.Brake

/-- The assertion of `Slopes.py`, and those that it imports. -/
structure SlopeChecks : Prop extends ModulusChecks where
  scale_pos : 0 < brake_scale
  cosines : ∀ row < length_rows, ∀ m < length_spheres,
    2 * (length_momentum m * length_radius row) ≤ brake_cosines + 1

variable {row i c : ℕ} {z : ℂ} {p : ComplexPoint} {δ M t : ℝ}

/-- The kernel of the move, as an entire function of the squared distance `u`. We evaluate it at a
complex point whose square is `u`. -/
def kernelOfSq (u : ℂ) : ℂ := dataMove.complexKernel ![(u + 1) / 2, I * (u - 1) / 2, 0]

/-- The gradient of the move's kernel, divided by the position. -/
def slopeKernel (p : ComplexPoint) : ℂ := 2 * deriv kernelOfSq (p.dot p)

/-- The sum of the moduli of the kernel's three difference quotients, with the step `δ`. -/
def steepness (δ : ℝ) (p : ComplexPoint) : ℝ :=
  (∑ a, ‖dataMove.complexKernel (p + ofSpace (δ • axis a)) - dataMove.complexKernel p‖) / |δ|

/-- The size of the kernel and its gradient together, with the weights that they have in the charge
and the current of a dipole. -/
def jointSize (δ : ℝ) (p : ComplexPoint) : ℝ :=
  brake_lead * ‖dataMove.complexKernel p‖ + brake_scale * steepness δ p

/-- Cauchy's estimate in the squared distance. On a circle of the radius `1 / 16`, the distance
itself changes by at most a quarter. -/
theorem norm_deriv_sq_le {g : ℂ → ℂ} (hg : Differentiable ℂ g)
    (le : ∀ q : ComplexPoint, q.length.re ≤ p.length.re + 1 / 4 → p.length.re - 1 / 4 ≤ ‖q.re‖ →
      ‖q.im‖ ≤ ‖p.im‖ + 1 / 4 → ‖g (q.dot q)‖ ≤ M) :
    ‖2 * deriv g (p.dot p)‖ ≤ 32 * M := by
  refine (norm_mul_le_of_le Complex.norm_two.le (Complex.norm_deriv_le_of_forall_mem_sphere_norm_le
    (R := 1 / 16) (C := M) (by simp) hg.diffContOnCl fun u hu => ?_)).trans_eq (by ring)
  --> u : ℂ;  hu : u ∈ Metric.sphere (p.dot p) (1 / 16)  ⊢ ‖g u‖ ≤ M
  obtain ⟨z, rfl, near⟩ : ∃ z, z ^ 2 = u ∧ ‖z - p.length‖ ≤ 1 / 4 := by
    obtain ⟨z, rfl⟩ := IsAlgClosed.exists_pow_nat_eq u two_pos
    --> z : ℂ;  hu : z ^ 2 ∈ Metric.sphere (p.dot p) (1 / 16)
    --> ⊢ ∃ z_1, z_1 ^ 2 = z ^ 2 ∧ ‖z_1 - p.length‖ ≤ 1 / 4
    rw [mem_sphere_iff_norm, ← p.length_sq, sq_sub_sq, norm_mul, ← norm_neg, neg_add'] at hu
    --> hu : ‖-z - p.length‖ * ‖z - p.length‖ = 1 / 16
    by_contra! far
    --> far : ∀ (z_1 : ℂ), z_1 ^ 2 = z ^ 2 → 1 / 4 < ‖z_1 - p.length‖  ⊢ False
    nlinarith [far z rfl, far (-z) (neg_sq z)]
  --> ⊢ ‖g (z ^ 2)‖ ≤ M
  have re := (Complex.abs_re_le_norm _).trans near
  --> re : |(z - p.length).re| ≤ 1 / 4
  have im := (Complex.abs_im_le_norm _).trans near
  --> im : |(z - p.length).im| ≤ 1 / 4
  rw [Complex.sub_re] at re
  --> re : |z.re - p.length.re| ≤ 1 / 4
  rw [Complex.sub_im] at im
  --> im : |z.im - p.length.im| ≤ 1 / 4
  specialize le (z • ofSpace Dir.up)
  --> le : (z • ofSpace ↑Dir.up).length.re ≤ p.length.re + 1 / 4 → p.length.re - 1 / 4 ≤ ‖(z • ofSpace ↑Dir.up).re‖ → ‖(z • ofSpace ↑Dir.up).im‖ ≤ ‖p.im‖ + 1 / 4 → ‖g ((z • ofSpace ↑Dir.up).dot (z • ofSpace ↑Dir.up))‖ ≤ M
  rw [← ComplexPoint.length_sq, (length_smul_dir ..).2, (length_smul_dir ..).1,
    Complex.cpow_ofNat_inv_pow, ComplexPoint.re_smul_ofSpace, ComplexPoint.im_smul_ofSpace,
    Dir.norm_smul, Dir.norm_smul] at le
  --> le : |z.re| ≤ p.length.re + 1 / 4 → p.length.re - 1 / 4 ≤ |z.re| → |z.im| ≤ ‖p.im‖ + 1 / 4 → ‖g (z ^ 2)‖ ≤ M
  apply le <;> grind [p.re_length_nonneg, p.length_parts.2.2]

/-- A spherical wave and its derivative, by the squared distance. -/
theorem exists_csinc_sq :
    ∃ g, Differentiable ℂ g ∧
      ∀ z, g (z ^ 2) = csinc z ∧ -(2 * deriv g (z ^ 2)) = cbesselRed 1 z := by
  obtain ⟨g, hg, e⟩ := exists_comp_sq (differentiable_cbesselRed 0) (cbesselRed_neg 0)
  --> g : ℂ → ℂ;  hg : Differentiable ℂ g;  e : ∀ (z : ℂ), g (z ^ 2) = cbesselRed 0 z
  have := hg.deriv.continuous
  --> this : Continuous (deriv g)
  refine ⟨g, hg, fun z => ⟨e z,
    congrFun (Continuous.ext_on (f := fun z => -(2 * deriv g (z ^ 2))) (dense_compl_singleton 0)
      (by fun_prop) (differentiable_cbesselRed 1).continuous fun z hz => mul_left_cancel₀ hz ?_) z⟩⟩
  --> z✝ z : ℂ;  hz : z ∈ {0}ᶜ  ⊢ z * (fun z => -(2 * deriv g (z ^ 2))) z = z * cbesselRed 1 z
  have key := (hg _).hasDerivAt.comp z (hasDerivAt_pow 2 z)
  --> key : HasDerivAt (g ∘ fun x => x ^ 2) (deriv g (z ^ 2) * (↑2 * z ^ (2 - 1))) z
  simp only [Function.comp_def, e] at key
  --> key : HasDerivAt (fun x => cbesselRed 0 x) (deriv g (z ^ 2) * (↑2 * z ^ (2 - 1))) z
  linear_combination (hasDerivAt_cbesselRed 0 z).unique key

/-- The checker's running maximum bounds the tail, and all later quarters. -/
theorem brake_slope_hull_le :
    |brake_tail (row / 16)| ≤ brake_slope row i ∧
    ∀ {i j}, i ≤ j →
      j ≤ length_last → brake_quarter row j ≤ brake_slope_hull (length_last + 1 - i) row :=
  have h := le_hull (H := (brake_slope_hull · row)) fun k => brake_slope_hull.eq_1 (k + 1) row
  ⟨(brake_slope_hull.eq_1 0 row).ge.trans (h.1 (Nat.zero_le _)), h.2⟩

theorem sum_norm_le_sqrt (p : ComplexPoint) : ∑ a, ‖p a‖ ≤ √(3 * (‖p.re‖ ^ 2 + ‖p.im‖ ^ 2)) :=
  le_sqrt_of_sq_le (sq_sum_le_card_mul_sum_sq.trans_eq (by
    --> ⊢ ↑(#univ) * ∑ i, ‖p i‖ ^ 2 = 3 * (‖p.re‖ ^ 2 + ‖p.im‖ ^ 2)
    simp [EuclideanSpace.real_norm_sq_eq, ComplexPoint.re, ComplexPoint.im, Complex.sq_norm,
      Complex.normSq_apply, ← sq, sum_add_distrib]))

/-- The majorant of the `jointSize` at height `c`. -/
def sizeTaper (c : ℕ) : Taper := ⟨length_last, brake_taper c, fun _ => abs_nonneg _⟩

/-- The bound on a cloud and its current decreases with the length of their dipole. -/
theorem brake_cloud_le (c : ℕ) :
    Antitone (brake_cloud c) ∧ (∀ i, |brake_far c| ≤ brake_cloud c i) ∧
    ∀ i ≤ length_far, brake_near c i ≤ brake_cloud c i :=
  have h := le_hull (H := (brake_cloud_hull · c)) fun k => brake_cloud_hull.eq_1 (k + 1) c
  ⟨fun _ _ le => h.1 (Nat.sub_le_sub_left le _),
    fun _ => (brake_cloud_hull.eq_1 0 c).ge.trans (h.1 (Nat.zero_le _)), fun _ => h.2 le_rfl⟩

/-- The majorant of a cloud and its current, by the real length of their dipole. -/
def flowTaper (c : ℕ) : Taper :=
  ⟨length_far, brake_cloud c, fun i => (abs_nonneg _).trans ((brake_cloud_le c).2.1 i)⟩

/-- A cloud is a product of two kernels, of which we differentiate one. So the convolution of their
tapers bounds it. -/
theorem covers_flowTaper : (sizeTaper c).Covers (kernelTaper 0 c) (1 / 4) 1 (flowTaper c) := by
  have disc (k) : length_disc k c = (kernelTaper 0 c).disc k := by
    induction k <;> rw [length_disc] <;> simp [*, Taper.disc, sum_range_succ, kernelTaper]
  simp only [Taper.Covers, one_mul, Taper.near, Taper.mass, zero_le, ite_true, ← disc]
  exact ⟨rfl, fun k hk => (brake_cloud_le c).2.2 k (Nat.le_of_lt_succ hk),
    (le_abs_self _).trans ((brake_cloud_le c).2.1 _)⟩

namespace SlopeChecks

variable (H : SlopeChecks)
include H

theorem differentiable_kernelOfSq : Differentiable ℂ kernelOfSq :=
  H.move.low.differentiable_complexKernel.comp
    (differentiable_pi.2 fun i => by fin_cases i <;> dsimp <;> fun_prop)

theorem kernelOfSq_dot (p : ComplexPoint) : kernelOfSq (p.dot p) = dataMove.complexKernel p := by
  simp only [kernelOfSq, H.move.low.complexKernel_radial, ComplexPoint.length]
  --> ⊢ (∫ (k : ℝ) in Set.Ioi 0, dataMove.kernelIntegrand (ComplexPoint.dot ![(p.dot p + 1) / 2, I * (p.dot p - 1) / 2, 0] ![(p.dot p + 1) / 2, I * (p.dot p - 1) / 2, 0] ^ 2⁻¹) ↑k) / ↑(2 * π ^ 2) = (∫ (k : ℝ) in Set.Ioi 0, dataMove.kernelIntegrand (p.dot p ^ 2⁻¹) ↑k) / ↑(2 * π ^ 2)
  congr! 5
  --> x✝ : ℝ  ⊢ … = p.dot p
  generalize p.dot p = u
  --> u : ℂ  ⊢ ComplexPoint.dot ![(u + 1) / 2, I * (u - 1) / 2, 0] ![(u + 1) / 2, I * (u - 1) / 2, 0] = u
  simp [ComplexPoint.dot, Fin.sum_univ_three]
  --> ⊢ (u + 1) / 2 * ((u + 1) / 2) + I * (u - 1) / 2 * (I * (u - 1) / 2) = u
  linear_combination (u - 1) ^ 2 / 4 * Complex.I_sq

/-- The mean value theorem, along each axis. -/
theorem steepness_le_of_slope (hδ : |δ| ≤ 0.01)
    (le : ∀ q : ComplexPoint, q.im = p.im → ‖p.re‖ - 1 / 4 ≤ ‖q.re‖ → ‖slopeKernel q‖ ≤ M) :
    steepness δ p ≤ (√(3 * (‖p.re‖ ^ 2 + ‖p.im‖ ^ 2)) + 0.03) * M := by
  have := (norm_nonneg _).trans (le p rfl (by simp))
  --> this : 0 ≤ M
  refine div_le_of_le_mul₀ (abs_nonneg _) (by positivity) ?_
  --> ⊢ ∑ a, ‖dataMove.complexKernel (p + ofSpace (δ • axis a)) - dataMove.complexKernel p‖ ≤ … * |δ|
  grw [← sum_norm_le_sqrt, show (0.03 : ℝ) = ∑ _ : Fin 3, 0.01 by norm_num, ← sum_add_distrib,
    sum_mul, sum_mul]
  --> ⊢ … ≤ ∑ i, (‖p i‖ + 1e-2) * M * |δ|
  refine sum_le_sum fun a _ => ?_
  --> a : Fin 3;  x✝ : a ∈ univ
  --> ⊢ ‖dataMove.complexKernel (p + ofSpace (δ • axis a)) - dataMove.complexKernel p‖ ≤ (‖p a‖ + 1e-2) * M * |δ|
  have square (s : ℝ) : (p + ofSpace (s • axis a)).dot (p + ofSpace (s • axis a)) =
      p.dot p + (2 * p a + s) * s := by
    fin_cases a <;> simp [ComplexPoint.dot, Fin.sum_univ_three, ofSpace] <;> ring
  have slope (s : ℝ) : HasDerivAt (fun s : ℝ => kernelOfSq (p.dot p + (2 * p a + s) * s))
      ((p a + s) * slopeKernel (p + ofSpace (s • axis a))) s :=
    ((H.differentiable_kernelOfSq _).hasDerivAt.comp (s : ℂ)
      ((((hasDerivAt_id' _).const_add (2 * p a)).fun_mul (hasDerivAt_id' _)).const_add
        (p.dot p))).comp_ofReal.congr_deriv (by rw [slopeKernel, square]; /-> s : ℝ  ⊢ deriv kernelOfSq (p.dot p + (2 * p a + ↑s) * ↑s) * (1 * ↑s + (2 * p a + ↑s) * 1) = (p a + ↑s) * (2 * deriv kernelOfSq (p.dot p + (2 * p a + ↑s) * ↑s)) -/ ring)
  simpa [← H.kernelOfSq_dot, square] using
    (convex_closedBall 0 0.01).norm_image_sub_le_of_norm_hasDerivWithin_le (x := 0) (y := δ)
      (C := (‖p a‖ + 0.01) * M) (fun s _ => (slope s).hasDerivWithinAt) (fun s hs => by
        --> s : ℝ;  hs : s ∈ Metric.closedBall 0 1e-2
        --> ⊢ ‖(p a + ↑s) * slopeKernel (p + ofSpace (s • axis a))‖ ≤ (‖p a‖ + 1e-2) * M
        rw [mem_closedBall_zero_iff] at hs
        --> hs : ‖s‖ ≤ 1e-2
        refine norm_mul_le_of_le (norm_add_le_of_le le_rfl (by rwa [Complex.norm_real]))
          (le _ (by simp) ?_)
        --> ⊢ ‖p.re‖ - 1 / 4 ≤ ‖(p + ofSpace (s • axis a)).re‖
        grw [ComplexPoint.re_add, ← norm_sub_le_norm_add, ComplexPoint.re_ofSpace, norm_smul, hs]
        --> ⊢ ‖p.re‖ - 1 / 4 ≤ ‖p.re‖ - 1e-2 * ‖axis a‖
        norm_num
        --> ⊢ ‖p.re‖ ≤ ‖p.re‖ - 1 / 100 + 1 / 4
        linarith) (by norm_num) (by simpa)

/-- The sum of the cosines near the middle of a quarter, by its Taylor series. That is the
derivative of the series for the sines. -/
theorem norm_cosines_le (hr : row < length_rows) (hz : ‖z‖ ≤ length_radius row) :
    ‖∑ m ∈ range length_spheres, ofParts (length_wave m) *
        (length_momentum m * (length_momentum m * (((i + 1 / 2) / 4 : ℝ) + z)).cos)‖ ≤
      ∑ j ∈ range brake_cosines, length_radius row ^ j * ((j + 1) * length_taylor i (j + 1)) +
        brake_plain row 1 := by
  have k (m) := (Complex.norm_of_nonneg (H.momentum_nonneg m)).le
  --> k : ∀ (m : ℕ), ‖↑(length_momentum m)‖ ≤ length_momentum m
  have rest := norm_sum_le_of_le (range length_spheres) fun m hm =>
    norm_mul_le_of_le (norm_le_strip_modulus (ofParts (length_wave m))) (norm_mul_le_of_le (k m)
      (norm_sin_sub_taylor_le (length_momentum m * ((i + 1 / 2) / 4) + π / 2)
        (norm_mul_le_of_le (k m) hz) (H.cosines row hr m (mem_range.1 hm))))
  have turn (x : ℝ) (z : ℂ) : ((x + π / 2 : ℝ) + z).sin = (x + z).cos := by
    push_cast; /-> ⊢ Complex.sin (↑x + ↑π / 2 + z) = Complex.cos (↑x + z) -/ rw [add_right_comm, Complex.sin_add_pi_div_two]
  simp only [turn, mul_sub, sum_sub_distrib, Complex.ofReal_mul, ← mul_add, mul_sum,
    sin_add_pi_div_two, cos_add_pi_div_two] at rest
  refine (norm_le_insert' _ _).trans (add_le_add ?_ rest)
  --> ⊢ ‖∑ x ∈ range length_spheres, ∑ i_1 ∈ range brake_cosines, ofParts (length_wave x) * (↑(length_momentum x) * ((-1) ^ (i_1 / 2) * (↑(length_momentum x) * z) ^ i_1 / ↑i_1 ! * ↑(if i_1 % 2 = 0 then cos (length_momentum x * ((↑i + 1 / 2) / 4)) else -sin (length_momentum x * ((↑i + 1 / 2) / 4)))))‖ ≤ …
  rw [sum_comm]
  --> ⊢ ‖∑ y ∈ range brake_cosines, ∑ x ∈ range length_spheres, ofParts (length_wave x) * (↑(length_momentum x) * ((-1) ^ (y / 2) * (↑(length_momentum x) * z) ^ y / ↑y ! * ↑(if y % 2 = 0 then … else …)))‖ ≤ …
  refine norm_sum_le_of_le _ fun j _ => le_of_eq_of_le (congrArg _ ?_)
    (norm_mul_le_of_le (a₁ := (-1) ^ (j / 2) * (-1) ^ (j % 2) * z ^ j) (by grw [← hz]; /-> j : ℕ;  x✝ : j ∈ range brake_cosines  ⊢ ‖(-1) ^ (j / 2) * (-1) ^ (j % 2) * z ^ j‖ ≤ ‖z‖ ^ j -/ simp)
      ((norm_div (ofParts fun p => ∑ m ∈ range length_spheres,
        length_sine i ((j + 1) % 2) m * length_term (j + 1) p m) j !).trans_le ?_))
  --> j : ℕ;  x✝ : j ∈ range brake_cosines
  --> ⊢ ∑ x ∈ range length_spheres, ofParts (length_wave x) * (↑(length_momentum x) * ((-1) ^ (j / 2) * (↑(length_momentum x) * z) ^ j / ↑j ! * ↑(if j % 2 = 0 then … else …))) = (-1) ^ (j / 2) * (-1) ^ (j % 2) * z ^ j * ((ofParts fun p => ∑ m ∈ range length_spheres, length_sine i ((j + 1) % 2) m * length_term (j + 1) p m) / ↑j !)
  · simp only [ofParts_sum, length_term, ofParts_mul, sum_div, mul_sum, length_sine]
    --> ⊢ … = ∑ i_1 ∈ range length_spheres, … * (↑(if (j + 1) % 2 = 0 then sin (length_momentum i_1 * ((↑i + 1 / 2) / 4)) else cos (length_momentum i_1 * ((↑i + 1 / 2) / 4))) * (↑(length_momentum i_1 ^ (j + 1)) * ofParts (length_wave i_1)) / ↑j !)
    refine sum_congr rfl fun m _ => ?_
    --> m : ℕ;  x✝ : m ∈ range length_spheres  ⊢ (long)
    obtain h | h := j.mod_two_eq_zero_or_one <;> simp [Nat.add_mod, h] <;> ring
  --> j : ℕ;  x✝ : j ∈ range brake_cosines
  --> ⊢ ‖ofParts fun p => ∑ m ∈ range length_spheres, length_sine i ((j + 1) % 2) m * length_term (j + 1) p m‖ / ‖↑j !‖ ≤ (↑j + 1) * length_taylor i (j + 1)
  · grw [Complex.norm_natCast, norm_le_strip_modulus, length_taylor, Nat.factorial_succ]
    --> ⊢ strip_modulus (ofParts …).re (ofParts fun p => ∑ m ∈ range length_spheres, length_sine i ((j + 1) % 2) m * length_term (j + 1) p m).im / ↑j ! ≤ (↑j + 1) * (strip_modulus ((fun p => ∑ m ∈ range length_spheres, length_sine i ((j + 1) % 2) m * length_term (j + 1) p m) 0) ((fun p => ∑ m ∈ range length_spheres, length_sine i ((j + 1) % 2) m * length_term (j + 1) p m) 1) / ↑((j + 1) * j !))
    push_cast [ofParts]
    --> ⊢ strip_modulus (∑ m ∈ range length_spheres, length_sine i ((j + 1) % 2) m * length_term (j + 1) 0 m) (∑ m ∈ range length_spheres, length_sine i ((j + 1) % 2) m * length_term (j + 1) 1 m) / ↑j ! ≤ (↑j + 1) * (strip_modulus (∑ m ∈ range length_spheres, length_sine i ((j + 1) % 2) m * length_term (j + 1) 0 m) (∑ m ∈ range length_spheres, length_sine i ((j + 1) % 2) m * length_term (j + 1) 1 m) / ((↑j + 1) * ↑j !))
    exact le_of_eq (by field)

variable (hr : row < length_rows) (hp : ‖p.im‖ ≤ row / 16)
include hr hp

/-- The bound on `slopeKernel`, if the real part of the distance is in quarter `i`. -/
theorem slope_le_quarter (hi : p.length.re ∈ Set.Icc (i / 4 : ℝ) ((i + 1) / 4)) :
    ‖slopeKernel p‖ ≤ brake_quarter row i := by
  obtain ⟨g, hg, wave⟩ := exists_csinc_sq
  --> g : ℂ → ℂ;  hg : Differentiable ℂ g
  --> wave : ∀ (z : ℂ), g (z ^ 2) = csinc z ∧ -(2 * deriv g (z ^ 2)) = cbesselRed 1 z
  have slope (u) := (H.differentiable_kernelOfSq u).hasDerivAt.fun_sub
    (.fun_sum fun m (_ : m ∈ range length_spheres) =>
      (((hg _).hasDerivAt.comp u (hasDerivAt_const_mul (length_momentum m ^ 2 : ℂ))).const_mul
        (length_momentum m : ℂ)).const_mul (ofParts (length_wave m)))
  -- Cauchy's estimate bounds the derivative of what the spheres miss.
  --> slope : ∀ (u : ℂ), HasDerivAt (fun i => kernelOfSq i - ∑ i_1 ∈ range length_spheres, ofParts (length_wave i_1) * (↑(length_momentum i_1) * (g ∘ fun y => ↑(length_momentum i_1) ^ 2 * y) i)) (deriv kernelOfSq u - ∑ i ∈ range length_spheres, ofParts (length_wave i) * (↑(length_momentum i) * (deriv g (↑(length_momentum i) ^ 2 * u) * ↑(length_momentum i) ^ 2))) u
  have error := norm_deriv_sq_le (p := p) (M := length_rule_error ((i + 2) / 4) (row / 16 + 1 / 4))
    (slope · |>.differentiableAt) fun q re _ im => by
      --> q : ComplexPoint;  re : q.length.re ≤ p.length.re + 1 / 4;  x✝ : p.length.re - 1 / 4 ≤ ‖q.re‖
      --> im : ‖q.im‖ ≤ ‖p.im‖ + 1 / 4
      --> ⊢ ‖kernelOfSq (q.dot q) - ∑ i ∈ range length_spheres, ofParts (length_wave i) * (↑(length_momentum i) * (g ∘ fun y => ↑(length_momentum i) ^ 2 * y) (q.dot q))‖ ≤ length_rule_error ((↑i + 2) / 4) (↑row / 16 + 1 / 4)
      rw [H.kernelOfSq_dot]
      --> ⊢ ‖dataMove.complexKernel q - …‖ ≤ …
      simp only [Function.comp_apply, ← q.length_sq, ← mul_pow, wave]
      --> ⊢ ‖dataMove.complexKernel q - ∑ x ∈ range length_spheres, ofParts (length_wave x) * (↑(length_momentum x) * csinc (↑(length_momentum x) * q.length))‖ ≤ …
      exact H.norm_kernel_sub_le (by linarith [hi.2]) (by linarith [q.length_parts.2.2])
  --> error : ‖2 * deriv (fun i => kernelOfSq i - ∑ i_1 ∈ range length_spheres, ofParts (length_wave i_1) * (↑(length_momentum i_1) * (g ∘ fun y => ↑(length_momentum i_1) ^ 2 * y) i)) (p.dot p)‖ ≤ 32 * length_rule_error ((↑i + 2) / 4) (↑row / 16 + 1 / 4)
  refine (norm_le_add_norm_add _ (∑ m ∈ range length_spheres, ofParts (length_wave m) *
    ((length_momentum m ^ 3 : ℝ) * cbesselRed 1 (length_momentum m * p.length)))).trans
    (add_le_add (error.trans_eq' (congrArg _ ?_)) ?_)
  --> ⊢ 2 * deriv (fun i => kernelOfSq i - ∑ i_1 ∈ range length_spheres, ofParts (length_wave i_1) * (↑(length_momentum i_1) * (g ∘ fun y => ↑(length_momentum i_1) ^ 2 * y) i)) (p.dot p) = slopeKernel p + ∑ m ∈ range length_spheres, ofParts (length_wave m) * (↑(length_momentum m ^ 3) * cbesselRed 1 (↑(length_momentum m) * p.length))
  · rw [(slope _).deriv, mul_sub, mul_sum, sub_eq_add_neg, ← sum_neg_distrib]
    --> ⊢ 2 * deriv kernelOfSq (p.dot p) + ∑ x ∈ range length_spheres, -(2 * (ofParts (length_wave x) * (↑(length_momentum x) * (deriv g (↑(length_momentum x) ^ 2 * p.dot p) * ↑(length_momentum x) ^ 2)))) = …
    exact congrArg _
      (sum_congr rfl fun m _ => by rw [← (wave _).2, mul_pow, p.length_sq]; push_cast; /-> m : ℕ;  x✝ : m ∈ range length_spheres  ⊢ -(2 * (ofParts (length_wave m) * (↑(length_momentum m) * (deriv g (↑(length_momentum m) ^ 2 * p.dot p) * ↑(length_momentum m) ^ 2)))) = ofParts (length_wave m) * (↑(length_momentum m) ^ 3 * -(2 * deriv g (↑(length_momentum m) ^ 2 * p.dot p))) -/ ring)
  --> ⊢ ‖∑ m ∈ range length_spheres, ofParts (length_wave m) * (↑(length_momentum m ^ 3) * cbesselRed 1 (↑(length_momentum m) * p.length))‖ ≤ if i = 0 then brake_plain row 0 else min (brake_plain row 0) (((∑ j ∈ range length_terms, brake_power row j * length_taylor i j + length_plain row 1) / (↑i / 4) + (∑ j ∈ range brake_cosines, brake_power row j * ((↑j + 1) * length_taylor i (j + 1)) + brake_plain row 1)) / (↑i / 4) ^ 2)
  have hy := p.length_parts.2.2.trans hp
  --> hy : |p.length.im| ≤ ↑row / 16
  generalize p.length = z at *
  --> z : ℂ;  hi : z.re ∈ Set.Icc (↑i / 4) ((↑i + 1) / 4);  hy : |z.im| ≤ ↑row / 16
  --> ⊢ ‖∑ m ∈ range length_spheres, ofParts (length_wave m) * (↑(length_momentum m ^ 3) * cbesselRed 1 (↑(length_momentum m) * z))‖ ≤ …
  refine
    have plain := norm_sum_le_of_le _ fun m _ => ?_
    iteInduction (motive := (_ ≤ ·)) (fun _ => plain) fun h => le_min plain ?_
  --> m : ℕ;  x✝ : m ∈ range length_spheres
  --> ⊢ ‖…‖ ≤ strip_modulus (length_wave m 0) (length_wave m 1) * if 0 = 0 then length_momentum m ^ 3 * (rexp (length_momentum m * (↑row / 16)) / 3) else length_momentum m * ((length_momentum m * length_radius row) ^ brake_cosines / ↑brake_cosines ! * 2)
  · have k := H.momentum_nonneg m
    --> k : 0 ≤ length_momentum m
    refine norm_mul_le_of_le (norm_le_strip_modulus _)
      (norm_mul_le_of_le (Complex.norm_of_nonneg (pow_nonneg k 3)).le ?_)
    --> ⊢ ‖cbesselRed 1 (↑(length_momentum m) * z)‖ ≤ rexp (length_momentum m * (↑row / 16)) / 3
    grw [norm_cbesselRed_le, show besselLead 1 = 3⁻¹ by norm_num [besselLead, Nat.factorial],
      Complex.im_ofReal_mul, abs_mul, hy, abs_of_nonneg k, inv_mul_eq_div]
  -- Away from the origin we use the sines and the cosines.
  --> plain : ‖∑ b ∈ range length_spheres, ofParts (length_wave b) * (↑(length_momentum b ^ 3) * cbesselRed 1 (↑(length_momentum b) * z))‖ ≤ ∑ b ∈ range length_spheres, strip_modulus (length_wave b 0) (length_wave b 1) * if 0 = 0 then length_momentum b ^ 3 * (rexp (length_momentum b * (↑row / 16)) / 3) else length_momentum b * ((length_momentum b * length_radius row) ^ brake_cosines / ↑brake_cosines ! * 2)
  --> h : ¬i = 0  ⊢ … ≤ … / (↑i / 4) ^ 2
  have near : ‖z - ((i + 1 / 2) / 4 : ℝ)‖ ≤ length_radius row := by
    grw [Complex.norm_eq_sqrt_sq_add_sq, length_radius, ← hy, sq_abs]
    --> ⊢ √((z - ↑((↑i + 1 / 2) / 4)).re ^ 2 + (z - ↑((↑i + 1 / 2) / 4)).im ^ 2) ≤ √((1 / 8) ^ 2 + z.im ^ 2)
    simp only [Complex.sub_re, Complex.sub_im, Complex.ofReal_re, Complex.ofReal_im]
    --> ⊢ √((z.re - (↑i + 1 / 2) / 4) ^ 2 + (z.im - 0) ^ 2) ≤ √((1 / 8) ^ 2 + z.im ^ 2)
    exact sqrt_le_sqrt (by nlinarith [hi.1, hi.2])
  have far := hi.1.trans z.re_le_norm
  --> far : ↑i / 4 ≤ ‖z‖
  have : z ≠ 0 := norm_pos_iff.1 (far.trans_lt' (by positivity))
  simp only [brake_power]
  --> ⊢ … ≤ ((∑ j ∈ range length_terms, length_radius row ^ j * length_taylor i j + length_plain row 1) / (↑i / 4) + (∑ j ∈ range brake_cosines, length_radius row ^ j * … + brake_plain row 1)) / (↑i / 4) ^ 2
  grw [← H.norm_sines_le hr near, ← H.norm_cosines_le hr near, add_sub_cancel, far, ← norm_div,
    ← norm_sub_le, far, ← norm_pow, ← norm_div, sum_div, ← sum_sub_distrib, sum_div]
  --> ⊢ … ≤ ‖∑ i ∈ range length_spheres, (ofParts (length_wave i) * Complex.sin (↑(length_momentum i) * z) / z - ofParts (length_wave i) * (↑(length_momentum i) * Complex.cos (↑(length_momentum i) * z))) / z ^ 2‖
  refine (congrArg _ (sum_congr rfl fun m _ => ?_)).le
  --> m : ℕ;  x✝ : m ∈ range length_spheres
  --> ⊢ … = (ofParts (length_wave m) * Complex.sin (↑(length_momentum m) * z) / z - ofParts (length_wave m) * (↑(length_momentum m) * Complex.cos (↑(length_momentum m) * z))) / z ^ 2
  have cosine (z : ℂ) := (hasDerivAt_id' z).fun_mul (hasDerivAt_cbesselRed 0 z)
  --> cosine : ∀ (z : ℂ), HasDerivAt (fun i => i * cbesselRed 0 i) (1 * cbesselRed 0 z + z * (-z * cbesselRed (0 + 1) z)) z
  simp only [mul_csinc] at cosine
  --> cosine : ∀ (z : ℂ), HasDerivAt (fun i => Complex.sin i) (1 * cbesselRed 0 z + z * (-z * cbesselRed (0 + 1) z)) z
  rw [(Complex.hasDerivAt_sin _).unique (cosine _), ← mul_csinc]
  --> ⊢ … = (ofParts (length_wave m) * (↑(length_momentum m) * z * csinc (↑(length_momentum m) * z)) / z - ofParts (length_wave m) * (↑(length_momentum m) * (1 * cbesselRed 0 (↑(length_momentum m) * z) + ↑(length_momentum m) * z * (-(↑(length_momentum m) * z) * cbesselRed (0 + 1) (↑(length_momentum m) * z))))) / z ^ 2
  push_cast; /-> ⊢ ofParts (length_wave m) * (↑(length_momentum m) ^ 3 * …) = (… - ofParts (length_wave m) * (↑(length_momentum m) * (… + ↑(length_momentum m) * z * (-(↑(length_momentum m) * z) * cbesselRed 1 (↑(length_momentum m) * z))))) / z ^ 2 -/ field

omit hr in
/-- Beyond the edge, the exponential envelope falls faster than a fifth power. -/
theorem slope_le_tail (ht : 1 ≤ t) (h : t * length_edge - 1 / 4 ≤ ‖p.re‖) (i : ℕ) :
    ‖slopeKernel p‖ ≤ brake_slope row i / t ^ 5 := by
  obtain ⟨-, -, five, low, -⟩ := H.rule
  --> five : 5 ≤ length_tube * length_edge;  low : length_envelope 0 < move_envelopes
  apply H.move.envelope at low
  --> low : dataMove.Envelope (move_tube (length_envelope 0)) (move_rate (length_envelope 0)) (move_height (length_envelope 0))
  grw [← brake_slope_hull_le.1, ← le_abs_self, brake_tail, mul_assoc, mul_div_assoc]
  --> ⊢ ‖slopeKernel p‖ ≤ 32 * (length_tail (↑row / 16 + 1 / 4) * rexp (length_tube * (↑row / 16 + 1 / 2)) / t ^ 5)
  refine norm_deriv_sq_le H.differentiable_kernelOfSq fun q _ re im => ?_
  --> q : ComplexPoint;  x✝ : q.length.re ≤ p.length.re + 1 / 4;  re : p.length.re - 1 / 4 ≤ ‖q.re‖
  --> im : ‖q.im‖ ≤ ‖p.im‖ + 1 / 4
  --> ⊢ ‖kernelOfSq (q.dot q)‖ ≤ length_tail (↑row / 16 + 1 / 4) * rexp (length_tube * (↑row / 16 + 1 / 2)) / t ^ 5
  grw [H.kernelOfSq_dot, low.norm_complexKernel_le (im.trans (add_le_add_left hp _)), length_tail,
    mul_assoc _ (exp _) (exp _), mul_div_assoc]
  refine mul_le_mul_of_nonneg_left ?_
    (by unfold kernelSize gaussianMass; /-> ⊢ 0 ≤ move_height (length_envelope 0) * rexp ((↑row / 16 + 1 / 4) ^ 2 / (2 * move_rate (length_envelope 0))) * √(π / (move_rate (length_envelope 0) / 2)) ^ 3 / (2 * π) ^ 3 -/ positivity [low.height_nonneg])
  --> ⊢ rexp (-(move_tube (length_envelope 0) * ‖q.re‖)) ≤ rexp (-(length_tube * length_edge)) * … / t ^ 5
  grw [show t ≤ exp (t - 1) by linarith [add_one_le_exp (t - 1)], ← exp_nat_mul, ← exp_add,
    ← exp_sub, exp_le_exp]
  --> ⊢ -… ≤ -(length_tube * length_edge) + length_tube * (↑row / 16 + 1 / 2) - ↑5 * (t - 1)
  push_cast [length_tube] at *
  --> five : 5 ≤ move_tube (length_envelope 0) * length_edge
  --> ⊢ … ≤ -(move_tube (length_envelope 0) * length_edge) + move_tube (length_envelope 0) * (↑row / 16 + 1 / 2) - 5 * (t - 1)
  nlinarith [low.κ_pos, p.norm_re_le]

/-- The bound on `slopeKernel`, if the real part of the position is at least `i` quarters long. -/
theorem norm_slope_le (hi : i / 4 ≤ ‖p.re‖) : ‖slopeKernel p‖ ≤ brake_slope row i := by
  have low := Nat.floor_le (mul_nonneg four_pos.le p.re_length_nonneg)
  --> low : ↑⌊4 * p.length.re⌋₊ ≤ 4 * p.length.re
  obtain h | h := le_or_gt ⌊4 * p.length.re⌋₊ length_last
  --> h : ⌊4 * p.length.re⌋₊ ≤ length_last
  · exact (H.slope_le_quarter hr hp
      ⟨by linarith, by linarith [Nat.lt_floor_add_one (4 * p.length.re)]⟩).trans
      ((brake_slope_hull_le (i := i)).2 (Nat.le_floor (by linarith [le_re_length hp hi])) h)
  --> h : length_last < ⌊4 * p.length.re⌋₊
  · grw [← Nat.succ_le_of_lt h, p.length_parts.2.1, Nat.cast_succ] at low
    --> low : ↑length_last + 1 ≤ 4 * ‖p.re‖
    simpa using H.slope_le_tail hp le_rfl (by unfold length_edge; linarith) i

/-- **The gradient of the kernel**, between two real distances. -/
theorem steepness_le (hδ : |δ| ≤ 0.01) (h : ‖p.re‖ ∈ Set.Icc (i / 4 : ℝ) t) :
    steepness δ p ≤ brake_gradient row i t := by
  have : 0 ≤ brake_slope row (i - 1) := (abs_nonneg _).trans brake_slope_hull_le.1
  grw [H.steepness_le_of_slope hδ fun q im re => H.norm_slope_le (i := i - 1) hr (im ▸ hp) ?_,
    hp, h.2, brake_gradient]
  --> q : ComplexPoint;  im : q.im = p.im;  re : ‖p.re‖ - 1 / 4 ≤ ‖q.re‖  ⊢ ↑(i - 1) / 4 ≤ ‖q.re‖
  cases i <;> simp at h ⊢
  --> this : 0 ≤ brake_slope row (n✝ + 1 - 1);  h : (↑n✝ + 1) / 4 ≤ ‖p.re‖ ∧ ‖p.re‖ ≤ t  ⊢ ↑n✝ / 4 ≤ ‖q.re‖
  linarith

omit hr hp

/-- The kernel and its gradient lie below their taper. -/
theorem le_sizeTaper (hδ : |δ| ≤ 0.01) (hp : AtHeight c p) :
    jointSize δ p ≤ (sizeTaper c).eval (1 / 4) p.re := by
  have ⟨pos, _⟩ := And.intro (by simp : (0 : ℝ) < 1 / 4) H.scale_pos
  --> pos : 0 < 1 / 4;  right✝ : 0 < brake_scale
  have hy : ‖p.im‖ ≤ length_row c / 16 := by
    have : strip_chart_rows (3 * c) ≤ 4 * length_row c := by unfold length_row; omega
    grw [hp.2, strip_height, strip_chart_height, this]
    --> ⊢ ↑(4 * length_row c) / 64 ≤ ↑(length_row c) / 16
    push_cast
    --> ⊢ 4 * ↑(length_row c) / 64 ≤ ↑(length_row c) / 16
    linarith
  have slope (i) : 0 ≤ brake_slope (length_row c) i := (abs_nonneg _).trans brake_slope_hull_le.1
  -- The kernel has its own taper, so we only need one for the gradient.
  let T : Taper := ⟨length_last, fun i => brake_gradient (length_row c) i ((i + 1) * (1 / 4)),
    fun _ => mul_nonneg (by positivity) (slope _)⟩
  suffices le : steepness δ p ≤ T.eval (1 / 4) p.re by
    --> le : steepness δ p ≤ T.eval (1 / 4) p.re
    have own := H.le_kernelTaper hp zero_le_one
    --> own : ‖p.re‖ ^ 0 * ‖dataMove.complexKernel p‖ ≤ (kernelTaper 0 c).eval (1 / 4) p.re
    rw [pow_zero, one_mul] at own
    --> own : ‖dataMove.complexKernel p‖ ≤ (kernelTaper 0 c).eval (1 / 4) p.re
    grw [jointSize, le, own]
    --> ⊢ brake_lead * (kernelTaper 0 c).eval (1 / 4) p.re + brake_scale * T.eval (1 / 4) p.re ≤ (sizeTaper c).eval (1 / 4) p.re
    · simp only [Taper.eval, ← mul_div_assoc, T, kernelTaper, ← add_div]
      --> ⊢ (brake_lead * length_taper 0 c (min (layerOf (1 / 4) p.re) length_last) + brake_scale * brake_gradient (length_row c) (min (layerOf (1 / 4) p.re) length_last) ((↑(min (layerOf (1 / 4) p.re) length_last) + 1) * 1 / 4)) / max 1 (‖p.re‖ / ((↑length_last + 1) * 1 / 4)) ^ 4 ≤ (sizeTaper c).value (min (layerOf (1 / 4) p.re) (sizeTaper c).last) / max 1 (‖p.re‖ / ((↑(sizeTaper c).last + 1) * 1 / 4)) ^ 4
      exact div_le_div_of_nonneg_right
        (le_trans (by simp only [sizeTaper, mul_div_assoc]; rfl) (le_abs_self _)) (by positivity)
    --> ⊢ 0 ≤ brake_lead
    · unfold brake_lead; /-> ⊢ 0 ≤ 1 + 1.08 * brake_scale -/ positivity
  obtain ⟨-, e⟩ | ⟨t, ht, far, e⟩ := T.eval_cases pos p.re <;> rw [e]
  --> e : T.eval (1 / 4) p.re = T.value (layerOf (1 / 4) p.re)
  --> ⊢ steepness δ p ≤ T.value (layerOf (1 / 4) p.re)
  · obtain ⟨low, high⟩ := mem_layerOf pos p.re
    --> low : ↑(layerOf (1 / 4) p.re) * (1 / 4) ≤ ‖p.re‖
    --> high : ‖p.re‖ < (↑(layerOf (1 / 4) p.re) + 1) * (1 / 4)
    exact H.steepness_le (H.rows c hp.1) hy hδ ⟨by linarith, high.le⟩
  -- Beyond the last layer, the decay of the slope outweighs the growth of the position.
  --> t : ℝ;  ht : t ≥ 1;  far : t * ((↑T.last + 1) * (1 / 4)) = ‖p.re‖
  --> e : T.eval (1 / 4) p.re = T.value T.last / t ^ 4  ⊢ steepness δ p ≤ T.value T.last / t ^ 4
  have := slope (length_last - 1)
  --> this : 0 ≤ brake_slope (length_row c) (length_last - 1)
  grw [H.steepness_le_of_slope hδ fun q im re =>
      H.slope_le_tail (im ▸ hy) ht (far ▸ re :) (length_last - 1),
    ← far, hy.trans (le_mul_of_one_le_left (by positivity) ht),
    le_mul_of_one_le_left (b := 0.03) (by norm_num) ht, mul_pow t, mul_pow t, ← mul_add,
    mul_left_comm, sqrt_mul (sq_nonneg t), sqrt_sq (by positivity)]
  --> ⊢ (t * √(3 * (((↑T.last + 1) * (1 / 4)) ^ 2 + (↑(length_row c) / 16) ^ 2)) + t * 3e-2) * (brake_slope (length_row c) (length_last - 1) / t ^ 5) ≤ T.value T.last / t ^ 4
  exact le_of_eq (by simp only [T, brake_gradient]; /-> ⊢ (t * √(3 * (((↑length_last + 1) * (1 / 4)) ^ 2 + (↑(length_row c) / 16) ^ 2)) + t * 3e-2) * … = (√(3 * (((↑length_last + 1) * (1 / 4)) ^ 2 + (↑(length_row c) / 16) ^ 2)) + 3e-2) * brake_slope (length_row c) (length_last - 1) / t ^ 4 -/ field)

end SlopeChecks

end Jellium.Sharp.Brake

end

end Jellium.Upper.Sharp.Brake.Slope

section Jellium.Upper.Sharp.Brake.Mass

/-!
# The brake's form, as a matrix of kernels

The rate of change of the density is a divergence. If we move its derivative onto the kernels, the
form becomes a 4 × 4 matrix of them, which couples the density and the three components of the
current. Here we show that each entry has a small integral, and is spread over a large volume
(`MassChecks.spreads_entry`). So it seldom brings the ends of two dipoles together, where our bound
on their density matrix is large.
-/

open MeasureTheory Real Finset Numerics Jellium.Math Jellium.Growth Jellium.Brake
open scoped Shortcuts

noncomputable section

namespace Jellium.Sharp.Brake

/-- The assertions of `Masses.py`, and those that it imports. -/
structure MassChecks : Prop extends SlopeChecks, TermChecks where
  layer_pos : 0 < brake_layer
  volume_nonneg : 0 ≤ brake_volume
  edge : ∀ t < brake_terms, 5 ≤ brake_decay 2 t * brake_square (brake_last + 1)
  entries : ∀ n < 3,
    4 * π * brake_layer ^ 3 * ((brake_last + 1) ^ 3 * brake_entry n brake_last +
      ∑ i ∈ range (brake_last + 1), (i + 1) ^ 2 * brake_entry n i) ≤ brake_total ∧
    ∀ i < brake_last + 1, brake_entry n i * brake_volume ≤ brake_total

/-- The identity for the density, and a derivative for each component of the current. -/
def carrierDeriv : Fin 4 → Kernel →L[ℝ] Kernel := Fin.cases (.id ..) fun a => brake_scale⁻¹ • ∂[a]

/-- An entry of the matrix, after we take `z` hazes off it. The index 0 is the density, and the
others are the components of the current. -/
def entry (z : ℕ) (α β : Fin 4) : Kernel :=
  carrierDeriv α (mirror (carrierDeriv β (row (min α.1 1 + min β.1 1) z)))

/-- The majorant of the entries with `n` derivatives. -/
def entryTaper (n : ℕ) : Taper := ⟨brake_last, brake_entry n, fun _ => abs_nonneg _⟩

namespace MassChecks

variable (H : MassChecks)
include H

/-- Each term lies in its range, and beyond the edge falls faster than a sixth power. -/
theorem exists_layer (x : Space) :
    ∃ i : ℕ, ∃ c ≥ 1, ‖x‖ ≤ c * ((i + 1) * brake_layer) ∧
      (∀ n, (entryTaper n).eval brake_layer x = brake_entry n i / c ^ 4) ∧
      ∀ t ∈ range brake_terms, ∀ p ≤ 2, (‖x‖ ^ 2) ^ p * exp (-brake_decay 2 t * ‖x‖ ^ 2) * c ^ 6 ∈
        Set.Icc (if i < brake_last then brake_square i ^ p * brake_fade (i + 1) t else 0)
          (brake_square (i + 1) ^ p * brake_fade i t) := by
  have pos := H.layer_pos
  --> pos : 0 < brake_layer
  have decay (t ht) : 0 < brake_decay 2 t := one_div_pos.2 (mul_pos four_pos (H.rate_pos le_rfl ht))
  refine ⟨min (layerOf brake_layer x) brake_last, _,
    le_max_left 1 (‖x‖ / ((brake_last + 1) * brake_layer)), ?_⟩
  simp only [Taper.eval, entryTaper, implies_true, true_and, brake_fade, brake_square,
    neg_mul, Nat.cast_succ]
  obtain near | far := lt_or_ge ‖x‖ ((brake_last + 1) * brake_layer)
  --> near : ‖x‖ < (↑brake_last + 1) * brake_layer  ⊢ (long)
  · obtain ⟨low, high⟩ := mem_layerOf pos x
    --> low : ↑(layerOf brake_layer x) * brake_layer ≤ ‖x‖
    --> high : ‖x‖ < (↑(layerOf brake_layer x) + 1) * brake_layer  ⊢ (long)
    simp only [min_eq_left ((layerOf_le pos).2 near),
      max_eq_left (div_le_one_of_le₀ near.le (by positivity)), one_mul, one_pow, mul_one]
    exact ⟨high.le,
      fun t ht p _ => have := decay t ht; ⟨by split_ifs; gcongr; positivity, by gcongr⟩⟩
  -- At `c` times the edge, the Gaussian has fallen by more than the powers have grown.
  --> far : (↑brake_last + 1) * brake_layer ≤ ‖x‖  ⊢ (long)
  obtain ⟨c, hc, e⟩ : ∃ c ≥ 1, c * ((brake_last + 1) * brake_layer) = ‖x‖ :=
    ⟨_, (one_le_div (by positivity)).2 far, by field⟩
  rw [min_eq_right ((le_layerOf pos).2 (by linarith)), ← e, mul_div_cancel_right₀ _ (by positivity),
    max_eq_right hc]
  refine ⟨le_rfl, fun t ht p hp => ⟨by rw [ite_eq_right (lt_irrefl _)]; positivity, ?_⟩⟩
  --> t : ℕ;  ht : t ∈ range brake_terms;  p : ℕ;  hp : p ≤ 2
  --> ⊢ ((c * ((↑brake_last + 1) * brake_layer)) ^ 2) ^ p * rexp (-(brake_decay 2 t * (c * ((↑brake_last + 1) * brake_layer)) ^ 2)) * c ^ 6 ≤ (((↑brake_last + 1) * brake_layer) ^ 2) ^ p * rexp (-(brake_decay 2 t * (↑brake_last * brake_layer) ^ 2))
  have ⟨_, five⟩ := And.intro (decay t ht) (H.edge t (mem_range.1 ht))
  --> left✝ : 0 < brake_decay 2 t;  five : 5 ≤ brake_decay 2 t * brake_square (brake_last + 1)
  grw [show brake_last * brake_layer ≤ (brake_last + 1) * brake_layer by linarith]
  --> ⊢ … ≤ … * rexp (-(brake_decay 2 t * ((↑brake_last + 1) * brake_layer) ^ 2))
  rw [brake_square, Nat.cast_succ] at five
  --> five : 5 ≤ brake_decay 2 t * ((↑brake_last + 1) * brake_layer) ^ 2
  have square := one_le_pow₀ (n := 2) hc
  --> square : 1 ≤ c ^ 2
  have fall : (c ^ 2) ^ (p + 3) ≤
      exp (brake_decay 2 t * ((brake_last + 1) * brake_layer) ^ 2 * (c ^ 2 - 1)) := by
    have := sub_nonneg.2 square
    --> this : 0 ≤ c ^ 2 - 1
    grw [← five, pow_le_pow_right₀ square (by omega : _ ≤ 5), ← Nat.cast_ofNat (n := 5) (R := ℝ),
      exp_nat_mul, ← add_one_le_exp, sub_add_cancel]
  generalize (brake_last + 1) * brake_layer = r at *
  --> r : ℝ;  far : r ≤ ‖x‖;  e : c * r = ‖x‖;  five : 5 ≤ brake_decay 2 t * r ^ 2
  --> fall : (c ^ 2) ^ (p + 3) ≤ rexp (brake_decay 2 t * r ^ 2 * (c ^ 2 - 1))
  --> ⊢ ((c * r) ^ 2) ^ p * rexp (-(brake_decay 2 t * (c * r) ^ 2)) * c ^ 6 ≤ (r ^ 2) ^ p * rexp (-(brake_decay 2 t * r ^ 2))
  rw [show -(_ * r ^ 2) =
      brake_decay 2 t * r ^ 2 * (c ^ 2 - 1) + -(brake_decay 2 t * (c * r) ^ 2) by ring, exp_add]
  --> ⊢ … ≤ (r ^ 2) ^ p * (rexp (brake_decay 2 t * r ^ 2 * (c ^ 2 - 1)) * rexp (-(brake_decay 2 t * (c * r) ^ 2)))
  grw [← fall]; /-> ⊢ … ≤ (r ^ 2) ^ p * ((c ^ 2) ^ (p + 3) * …) -/ exact le_of_eq (by ring)

/-- Each entry lies below its taper. -/
theorem abs_entry_le (α β : Fin 4) (x : Space) :
    |entry 2 α β x| ≤ (entryTaper (min α.1 1 + min β.1 1)).eval brake_layer x := by
  obtain ⟨i, c, hc, near, eval, range⟩ := H.exists_layer x
  -- Replace each term by the middle of its range on the layer, so that the terms can cancel.
  --> i : ℕ;  c : ℝ;  hc : c ≥ 1;  near : ‖x‖ ≤ c * ((↑i + 1) * brake_layer)
  --> eval : ∀ (n : ℕ), (entryTaper n).eval brake_layer x = brake_entry n i / c ^ 4
  --> range : ∀ t ∈ Finset.range brake_terms, ∀ p ≤ 2, (‖x‖ ^ 2) ^ p * rexp (-brake_decay 2 t * ‖x‖ ^ 2) * c ^ 6 ∈ Set.Icc (if i < brake_last then brake_square i ^ p * brake_fade (i + 1) t else 0) (brake_square (i + 1) ^ p * brake_fade i t)
  have top (k) : ∃ φ, IsRadial (row k 2) φ ∧ ∀ n, |φ n (‖x‖ ^ 2)| * c ^ 6 ≤ brake_top k n i := by
    refine ⟨_, H.isRadial_row k le_rfl, fun n => ?_⟩
    --> n : ℕ
    --> ⊢ |∑ t ∈ Finset.range brake_terms, ∑ p ∈ Finset.range 3, brake_amplitude k 2 n t p * ((‖x‖ ^ 2) ^ p * rexp (-brake_decay 2 t * ‖x‖ ^ 2))| * c ^ 6 ≤ brake_top k n i
    rw [← abs_of_nonneg (a := c ^ 6) (by positivity), ← abs_mul, ← norm_eq_abs]
    --> ⊢ ‖(∑ t ∈ Finset.range brake_terms, …) * c ^ 6‖ ≤ brake_top k n i
    refine (norm_le_insert' _ _).trans (add_le_add le_rfl ?_)
    simp only [sum_mul, ← sum_sub_distrib, brake_sharpened, mul_assoc (brake_amplitude ..),
      ← mul_sub]
    refine norm_sum_le_of_le _ fun t ht =>
      norm_sum_le_of_le _ fun p hp => norm_mul_le_of_le le_rfl (abs_le.2 ?_)
    --> t : ℕ;  ht : t ∈ Finset.range brake_terms;  p : ℕ;  hp : p ∈ Finset.range 3  ⊢ (long)
    obtain ⟨_, _⟩ := range t ht p (by grind)
    --> left✝ : (if i < brake_last then brake_square i ^ p * brake_fade (i + 1) t else 0) ≤ (‖x‖ ^ 2) ^ p * rexp (-brake_decay 2 t * ‖x‖ ^ 2) * c ^ 6
    --> right✝ : (‖x‖ ^ 2) ^ p * rexp (-brake_decay 2 t * ‖x‖ ^ 2) * c ^ 6 ≤ brake_square (i + 1) ^ p * brake_fade i t
    --> ⊢ (long)
    constructor <;> linarith
  -- Each derivative in space brings at most one coordinate, and so uses up one factor `c`.
  choose φ radial top using top
  --> φ : ℕ → ℕ → ℝ → ℝ;  radial : ∀ (k : ℕ), IsRadial (row k 2) (φ k)
  --> top : ∀ (k n : ℕ), |φ k n (‖x‖ ^ 2)| * c ^ 6 ≤ brake_top k n i
  have ⟨scale, _⟩ := And.intro H.scale_pos H.layer_pos
  --> scale : 0 < brake_scale;  right✝ : 0 < brake_layer
  have coordinate (a) : |x a| ≤ _ := (PiLp.norm_apply_le x a).trans near
  --> coordinate : ∀ (a : Fin 3), |x.ofLp a| ≤ c * ((↑i + 1) * brake_layer)
  have ite (P : Prop) [Decidable P] (y : ℝ) : |if P then y else 0| ≤ |y| := by split <;> simp
  have more : 1 ≤ c ^ 2 := one_le_pow₀ hc
  grw [eval, brake_entry, ← le_abs_self (_ / _)]
  --> ⊢ |(entry 2 α β) x| ≤ (if min (↑α) 1 + min (↑β) 1 = 0 then brake_top 0 0 i else if min (↑α) 1 + min (↑β) 1 = 1 then 2 * ((↑i + 1) * brake_layer) * brake_top 1 1 i else 4 * ((↑i + 1) * brake_layer) ^ 2 * brake_top 2 2 i + 2 * brake_top 2 1 i) / brake_scale ^ (min (↑α) 1 + min (↑β) 1) / c ^ 4
  cases α using Fin.cases <;> cases β using Fin.cases <;>
    simp [entry, carrierDeriv, (radial _).even, -mirror_apply, abs_of_pos scale]
  --> ⊢ |(row 0 2) x| ≤ brake_top 0 0 i / c ^ 4
  · grw [← top, (radial 0).eq]; field_simp; /-> ⊢ |φ 0 0 (‖x‖ ^ 2)| ≤ |φ 0 0 (‖x‖ ^ 2)| * c ^ 2 -/ exact le_mul_of_one_le_right (abs_nonneg _) more
  --> i✝ : Fin 3
  --> ⊢ brake_scale⁻¹ * |(∂[i✝] (row 1 2)) x| ≤ 2 * ((↑i + 1) * brake_layer) * brake_top 1 1 i / brake_scale / c ^ 4
  iterate 2
    grw [← top, (radial 1).along_eq, abs_mul, abs_mul, abs_two, coordinate]
    field_simp
    nlinarith [abs_nonneg (φ 1 1 (‖x‖ ^ 2))]
  --> i✝¹ i✝ : Fin 3
  --> ⊢ brake_scale⁻¹ * (brake_scale⁻¹ * |(∂[i✝¹] (∂[i✝] (row 2 2))) x|) ≤ (… + 2 * brake_top 2 1 i) / brake_scale ^ 2 / c ^ 4
  grw [← top, ← top, (radial 2).hessian_eq, abs_add_le, ite]
  --> ⊢ brake_scale⁻¹ * (brake_scale⁻¹ * (|4 * (x.ofLp i✝¹ * x.ofLp i✝) * φ 2 2 (‖x‖ ^ 2)| + |2 * φ 2 1 (‖x‖ ^ 2)|)) ≤ (4 * ((↑i + 1) * brake_layer) ^ 2 * (|φ 2 2 (‖x‖ ^ 2)| * c ^ 6) + 2 * (|φ 2 1 (‖x‖ ^ 2)| * c ^ 6)) / brake_scale ^ 2 / c ^ 4
  simp only [abs_mul, Nat.abs_ofNat]
  --> ⊢ brake_scale⁻¹ * (brake_scale⁻¹ * (4 * (|x.ofLp i✝¹| * |x.ofLp i✝|) * |φ 2 2 (‖x‖ ^ 2)| + 2 * |φ 2 1 (‖x‖ ^ 2)|)) ≤ …
  grw [coordinate, coordinate]
  --> ⊢ brake_scale⁻¹ * (brake_scale⁻¹ * (4 * (c * ((↑i + 1) * brake_layer) * (c * ((↑i + 1) * brake_layer))) * |φ 2 2 (‖x‖ ^ 2)| + 2 * |φ 2 1 (‖x‖ ^ 2)|)) ≤ …
  field_simp
  --> ⊢ 4 * c ^ 2 * (↑i + 1) ^ 2 * brake_layer ^ 2 * |φ 2 2 (‖x‖ ^ 2)| + 2 * |φ 2 1 (‖x‖ ^ 2)| ≤ c ^ 2 * (4 * (↑i + 1) ^ 2 * brake_layer ^ 2 * |φ 2 2 (‖x‖ ^ 2)| + 2 * |φ 2 1 (‖x‖ ^ 2)|)
  nlinarith [abs_nonneg (φ 2 1 (‖x‖ ^ 2))]

/-- **The entries are spread out**, about any point `u`. -/
theorem spreads_entry (α β : Fin 4) (u : Space) :
    Spreads (fun r => ‖(entry 2 α β (u - r) : ℂ)‖) brake_total brake_volume := by
  obtain ⟨mass, top⟩ := H.entries (min α.1 1 + min β.1 1) (by omega)
  --> mass : 4 * π * brake_layer ^ 3 * ((↑brake_last + 1) ^ 3 * brake_entry (min (↑α) 1 + min (↑β) 1) brake_last + ∑ i ∈ range (brake_last + 1), (↑i + 1) ^ 2 * brake_entry (min (↑α) 1 + min (↑β) 1) i) ≤ brake_total
  --> top : ∀ i < brake_last + 1, brake_entry (min (↑α) 1 + min (↑β) 1) i * brake_volume ≤ brake_total
  refine .of_le (f := fun r => (entryTaper _).eval brake_layer (r - u))
    ⟨H.volume_nonneg,
      ((Taper.integralLe H.layer_pos _).comp_sub u).mono
        (by simpa [Taper.mass, entryTaper] using mass),
      fun r => (mul_le_mul_of_nonneg_right (Taper.eval_le _) H.volume_nonneg).trans
        (top _ (Nat.lt_succ_of_le (min_le_right ..)))⟩ (fun r => ?_) le_rfl
  --> r : Space
  --> ⊢ ‖↑((entry 2 α β) (u - r))‖ ≤ (entryTaper (min (↑α) 1 + min (↑β) 1)).eval brake_layer (r - u)
  grw [Complex.norm_real, norm_eq_abs, H.abs_entry_le, Taper.eval_congr _ (norm_sub_rev ..)]

end MassChecks

end Jellium.Sharp.Brake

end

end Jellium.Upper.Sharp.Brake.Mass

section Jellium.Upper.Sharp.Brake.Cell

/-!
# The charge and the current of a complex dipole, in space

The current of a dipole is a difference quotient of its charge, with respect to the vector of the
dipole. That moves its two point charges, and so the integral of its modulus diverges as the step
tends to zero. So we first smooth both by a *haze*, which is the Gaussian with the transform
`exp (-q²)`. Then they are bounded in `L¹`, uniformly in the step.

We treat the charge and the current together, as a measure on *carriers*. These are points with an
index, which is 0 for the density, or names a component of the current.

## Main statements

* `SlopeChecks.norm_onDipole_le` bounds that measure for a complex dipole, and
  `SlopeChecks.norm_onDipole_ofSpace_le` for a real one.
-/

open MeasureTheory Real Finset Numerics Jellium.Math Jellium.Kick Jellium.Growth
open Jellium.Brake (axis centralDiff)
open Complex (I)
open scoped Shortcuts ComplexConjugate

noncomputable section

namespace Jellium.Sharp.Brake

/-- A point that carries a density (0), or one of the three components of a current. -/
abbrev Carrier := Fin 4 × Space

/-- A function, smoothed by the haze and continued to complex points. -/
def blurred (φ : Space → ℂ) (p : ComplexPoint) : ℂ := ∫ u, complexGaussian 2 (p - ofSpace u) * φ u

/-- The density plus the current. We evaluate `G` at the origin for the index 0, and take its
central difference with the step `h` for each of the others. -/
def fourVector (h : ℝ) (G : Carrier → ℂ) : ℂ :=
  G (0, 0) - I * brake_scale * ∑ a, centralDiff h a fun s => G (a.succ, s)

/-- The integral of `φ` against the smoothed charge and current of the dipole `x`. -/
def onDipole (h : ℝ) (x : ComplexPoint) (φ : Carrier → ℂ) : ℂ :=
  fourVector h fun p => onCharge 1 (x - ofSpace p.2) (blurred fun t => φ (p.1, t))

variable {h M Y w : ℝ} {c : ℕ} {p x : ComplexPoint} {φ : Carrier → ℂ}

/-- `fourVector` is a sum of seven values, with fixed weights. -/
theorem exists_fourVector (h : ℝ) :
    ∃ (c : Option (Fin 3 × Bool) → ℂ) (p : _ → Carrier),
      fourVector h = fun G => ∑ i, c i * G (p i) :=
  ⟨(·.elim 1 fun i => cond i.2 (-I) I * brake_scale / (2 * h)),
    (·.elim (0, 0) fun i => (i.1.succ, cond i.2 h (-h) • axis i.1)),
    funext fun G => by
      --> ⊢ fourVector h G = ∑ i, (fun x => x.elim 1 fun i => (bif i.2 then -I else I) * ↑brake_scale / (2 * ↑h)) i * G ((fun x => x.elim (0, 0) fun i => (i.1.succ, (bif i.2 then h else -h) • axis i.1)) i)
      simp [fourVector, centralDiff, Fintype.sum_prod_type, Fin.sum_univ_three]; ring⟩

theorem isAverage_fourVector (h : ℝ) : IsAverage (fourVector h) := by
  obtain ⟨c, p, e⟩ := exists_fourVector h
  --> c : Option (Fin 3 × Bool) → ℂ;  p : Option (Fin 3 × Bool) → Carrier
  --> e : fourVector h = fun G => ∑ i, c i * G (p i)
  exact e ▸ .sum _ fun _ => (IsAverage.eval _).const_mul _

theorem fourVector_integral {X : Type} [MeasurableSpace X] {μ : Measure X} {G : Carrier → X → ℂ}
    (hi : ∀ p, Integrable (G p) μ) :
    Integrable (fun x => fourVector h (G · x)) μ ∧
    fourVector h (∫ x, G · x ∂μ) = ∫ x, fourVector h (G · x) ∂μ := by
  obtain ⟨c, p, e⟩ := exists_fourVector h
  --> c : Option (Fin 3 × Bool) → ℂ;  p : Option (Fin 3 × Bool) → Carrier
  --> e : fourVector h = fun G => ∑ i, c i * G (p i)
  simp only [e, ← integral_const_mul]
  --> ⊢ Integrable (fun x => ∑ x_1, c x_1 * G (p x_1) x) μ ∧ ∑ x, ∫ (a : X), c x * G (p x) a ∂μ = ∫ (x : X), ∑ x_1, c x_1 * G (p x_1) x ∂μ
  exact ⟨by fun_prop, (integral_finsetSum _ (by fun_prop)).symm⟩

theorem fourVector_add (F G : Carrier → ℂ) :
    fourVector h (fun p => F p + G p) = fourVector h F + fourVector h G := by
  obtain ⟨c, p, e⟩ := exists_fourVector h
  --> c : Option (Fin 3 × Bool) → ℂ;  p : Option (Fin 3 × Bool) → Carrier
  --> e : fourVector h = fun G => ∑ i, c i * G (p i)
  simp only [e, mul_add, sum_add_distrib]

theorem fourVector_const_mul (a : ℂ) (G : Carrier → ℂ) :
    fourVector h (a * G ·) = a * fourVector h G := by
  obtain ⟨c, p, e⟩ := exists_fourVector h
  --> c : Option (Fin 3 × Bool) → ℂ;  p : Option (Fin 3 × Bool) → Carrier
  --> e : fourVector h = fun G => ∑ i, c i * G (p i)
  simp only [e, mul_sum, mul_left_comm]

/-- The haze keeps a field entire in a parameter. -/
theorem differentiable_blurred {Φ : ComplexPoint → Space → ℂ}
    {C : ComplexPoint → ℝ} (hm : ∀ x, Measurable (Φ x))
    (hd : ∀ u, Differentiable ℂ (Φ · u)) (hC : Continuous C) (le : ∀ x u, ‖Φ x u‖ ≤ C x) :
    Differentiable ℂ fun p : ComplexPoint × ComplexPoint => blurred (Φ p.1) p.2 :=
  have field := (isEntireField_complexGaussian two_pos).comp
    (differentiable_snd (E := ComplexPoint))
  (field.of_le (fun _ => (field.measurable _).fun_mul (hm _))
    (fun u => (field.differentiable u).fun_mul ((hd u).comp differentiable_fst))
    hC.fst' fun _ _ => norm_mul_le_of_le le_rfl (le ..)).differentiable_integral

theorem _root_.Jellium.Math.IntegralLe.norm_integral_mul_le {K φ : Space → ℂ}
    (hK : IntegralLe (‖K ·‖) w) (le : ∀ u, ‖φ u‖ ≤ M) : ‖∫ u, K u * φ u‖ ≤ w * M := by
  obtain ⟨⟨G, hG, above, total⟩, _⟩ := And.intro hK ((norm_nonneg _).trans (le 0))
  --> right✝ : 0 ≤ M;  G : Space → ℝ;  hG : Integrable G volume
  --> above : ∀ (t : Space), (fun x => ‖K x‖) t ≤ G t;  total : ∫ (t : Space), G t ≤ w
  grw [← total, ← integral_mul_const]
  --> ⊢ ‖∫ (u : Space), K u * φ u‖ ≤ ∫ (a : Space), G a * M
  exact norm_integral_le_of_norm_le (hG.mul_const M)
    (.of_forall fun u => norm_mul_le_of_le (above u) (le u))

/-- At a complex point, the haze raises a bounded function by at most a Gaussian factor. -/
theorem norm_blurred_le {φ : Space → ℂ} (le : ∀ u, ‖φ u‖ ≤ M) (hp : ‖p.im‖ ≤ Y * 2) :
    ‖blurred φ p‖ ≤ exp (Y ^ 2) * M :=
  (spreads_complexGaussian two_pos ⟨le_rfl, zero_le_two⟩ hp).total.norm_integral_mul_le le

theorem norm_blurred_ofSpace_le {φ : Space → ℂ} (le : ∀ u, ‖φ u‖ ≤ M) (t : Space) :
    ‖blurred φ (ofSpace t)‖ ≤ M := by
  simpa using norm_blurred_le (Y := 0) (p := ofSpace t) le

/-- The majorant of the charge and the current of a real dipole. -/
def dipoleTaper : Taper :=
  ⟨length_far, brake_whole, fun i =>
    add_nonneg ((flowTaper 0).nonneg i) (mul_nonneg zero_le_two (abs_nonneg _))⟩

namespace SlopeChecks

variable (H : SlopeChecks) (hh : h ∈ Set.Ioc 0 0.01) (hm : Measurable φ) (le : ∀ u, ‖φ u‖ ≤ M)
include H hh hm le

/-- The product rule, for an amplitude `K` and a haze that moves half as fast. -/
theorem norm_fourVector_le {K : Space → ℂ} {a : ℝ} (ha : |a| = 2⁻¹) (hp : ‖p.im‖ ≤ Y / 4 * 2)
    (hw : ∀ δ : ℝ, |δ| ≤ 0.01 →
      brake_lead * ‖K 0‖ + brake_scale * ((∑ b, ‖K (δ • axis b) - K 0‖) / |δ|) ≤ w) :
    ‖fourVector h fun s => K s.2 * blurred (fun t => φ (s.1, t)) (p + (a : ℂ) • ofSpace s.2)‖ ≤
      brake_tip_gain Y * w * M := by
  obtain ⟨⟨pos, small⟩, scale, _⟩ :=
    And.intro hh (And.intro H.scale_pos ((norm_nonneg _).trans (le 0)))
  --> pos : 0 < h;  small : h ≤ 1e-2;  scale : 0 < brake_scale;  right✝ : 0 ≤ M
  let G (s : Carrier) := K s.2 * blurred (fun t => φ (s.1, t)) (p + (a : ℂ) • ofSpace s.2)
  have size (α s) := norm_blurred_le (p := p + (a : ℂ) • ofSpace s) (Y := Y / 4)
    (fun t => le (α, t)) (by simpa [-Complex.coe_smul])
  -- In one step, either the amplitude changes or the haze moves.
  --> size : ∀ (α : Fin 4) (s : Space), ‖blurred (fun t => φ (α, t)) (p + ↑a • ofSpace s)‖ ≤ rexp ((Y / 4) ^ 2) * M
  have step (α s) : ‖G (α, s) - G (α, 0)‖ ≤ ‖K s - K 0‖ * (exp ((Y / 4) ^ 2) * M) +
      ‖K 0‖ * (‖(a : ℂ)‖ * ‖s‖ * (0.71 / 2 * length_steepness (Y / 4)) * M) := by
    have hi (p) := ((isEntireField_complexGaussian two_pos).integrable p).mul_bdd
      (Measurable.aestronglyMeasurable (by fun_prop)) (.of_forall fun t => le (α, t))
    --> hi : ∀ (p : ComplexPoint), Integrable (fun x => complexGaussian 2 (p - ofSpace x) * φ (α, x)) volume
    refine le_of_eq_of_le (congrArg _ ?_) (norm_add_le_of_le (norm_mul_le_of_le le_rfl (size α s))
      (norm_mul_le_of_le le_rfl
        (((slopeSpreads_complexGaussian two_pos ⟨le_rfl, zero_le_two⟩ 0 le_rfl).step
          (p := p) a s (by simpa)).total.norm_integral_mul_le fun t => le (α, t))))
    --> ⊢ G (α, s) - G (α, 0) = (K s - K 0) * blurred (fun t => φ (α, t)) (p + ↑a • ofSpace s) + K 0 * ∫ (u : Space), (complexGaussian 2 (p + ↑a • ofSpace s - ofSpace u - ofSpace 0) - complexGaussian 2 (p - ofSpace u - ofSpace 0)) * φ (α, u)
    simp only [G, show ofSpace 0 = 0 from rfl, sub_zero, sub_mul, integral_sub (hi _) (hi _),
      blurred, smul_zero, add_zero]
    ring
  -- The central difference is the mean of two one-sided ones.
  have side (δ : ℝ) (e : |δ| = h) :
      ‖G (0, 0) - I * brake_scale / δ * ∑ b, (G (b.succ, δ • axis b) - G (b.succ, 0))‖ ≤
        brake_tip_gain Y * w * M := by
    rw [brake_tip_gain]
    --> ⊢ … ≤ rexp ((Y / 4) ^ 2) * (1 + 1.71 * brake_scale * (Y / 4) ^ 2) * w * M
    grw [← hw δ (e.trans_le small), norm_sub_le, norm_mul (_ / _), norm_sum_le, step,
      norm_mul_le_of_le le_rfl (size 0 0)]
    --> ⊢ ‖K (0, 0).2‖ * (rexp ((Y / 4) ^ 2) * M) + ‖I * ↑brake_scale / ↑δ‖ * ∑ i, (‖K (δ • axis i) - K 0‖ * (rexp ((Y / 4) ^ 2) * M) + ‖K 0‖ * (‖↑a‖ * ‖δ • axis i‖ * (0.71 / 2 * length_steepness (Y / 4)) * M)) ≤ … * (brake_lead * ‖K 0‖ + brake_scale * ((∑ b, ‖K (δ • axis b) - K 0‖) / |δ|)) * M
    simp [sum_add_distrib, ← sum_mul, norm_smul, e, ha, abs_of_pos scale, length_steepness,
      brake_lead]
    --> ⊢ ‖K 0‖ * (rexp ((Y / 4) ^ 2) * M) + brake_scale / h * ((∑ i, ‖K (δ • axis i) - K 0‖) * (rexp ((Y / 4) ^ 2) * M) + 3 * (‖K 0‖ * (2⁻¹ * h * (0.71 / 2 * ((2.02 + 3.2 * (Y / 4) ^ 2) * rexp ((Y / 4) ^ 2))) * M))) ≤ … * ((1 + 1.08 * brake_scale) * ‖K 0‖ + brake_scale * ((∑ i, ‖K (δ • axis i) - K 0‖) / h)) * M
    field_simp
    --> ⊢ M * (‖K 0‖ * 4 ^ 2 * h * 2 ^ 2 + brake_scale * ((4 ^ 2 * ∑ i, ‖K (δ • axis i) - K 0‖) * 2 ^ 2 + ‖K 0‖ * h * 3 * 0.71 * (4 ^ 2 * 2.02 + Y ^ 2 * 3.2))) ≤ M * 2 ^ 2 * (4 ^ 2 + Y ^ 2 * brake_scale * 1.71) * (‖K 0‖ * h * (1 + brake_scale * 1.08) + brake_scale * ∑ i, ‖K (δ • axis i) - K 0‖)
    linarith [(by positivity : 0 ≤ ‖K 0‖ * M * brake_scale * h),
      (by positivity : 0 ≤ ‖K 0‖ * M * brake_scale * h * Y ^ 2),
      (by positivity :
        0 ≤ M * (brake_scale * Y) ^ 2 * (1.08 * ‖K 0‖ * h + ∑ b, ‖K (δ • axis b) - K 0‖))]
  refine le_of_eq_of_le (congrArg _ ?_) ((norm_mul_le_of_le (le_refl ‖(2⁻¹ : ℂ)‖)
    (norm_add_le_of_le (side h (abs_of_pos pos)) (side (-h) (by simp [pos.le])))).trans_eq
    (by simp; /-> ⊢ 2⁻¹ * (brake_tip_gain Y * w * M + brake_tip_gain Y * w * M) = brake_tip_gain Y * w * M -/ ring))
  --> ⊢ (fourVector h …) = 2⁻¹ * (G (0, 0) - I * ↑brake_scale / ↑h * ∑ b, (G (b.succ, h • axis b) - G (b.succ, 0)) + (G (0, 0) - I * ↑brake_scale / ↑(-h) * ∑ b, (G (b.succ, -h • axis b) - G (b.succ, 0))))
  simp only [fourVector, centralDiff, G, Fin.sum_univ_three, Complex.real_smul]
  push_cast; ring

/-- **The integral of the modulus of the charge and the current**, for a complex dipole whose
`jointSize` is at most `w`. -/
theorem norm_onDipole_le (hc : c < strip_heights) (hx : 2⁻¹ * ‖x.im‖ ≤ strip_height c)
    (hY : ‖x.im‖ ≤ Y) (hw : ∀ δ : ℝ, |δ| ≤ 0.01 → jointSize δ x ≤ w ∧ jointSize δ (star x) ≤ w) :
    ‖onDipole h x φ‖ ≤ ((flowTaper c).eval (1 / 4) x.re + 2 * brake_tip_gain Y * w) * M := by
  have ends (s) : evenEnds (x - ofSpace s) =
      ((evenEnds x).1 + (-2⁻¹ : ℝ) • ofSpace s, (evenEnds x).2 + (2⁻¹ : ℝ) • ofSpace s) := by
    simp only [sharedEnds, Prod.mk.injEq, ← Complex.coe_smul]; push_cast; /-> ⊢ 2⁻¹ • (x - ofSpace s) = 2⁻¹ • x + -2⁻¹ • ofSpace s ∧ (2⁻¹ - 1) • (x - ofSpace s) = (2⁻¹ - 1) • x + 2⁻¹ • ofSpace s -/ constructor <;> module
  have parts : (evenEnds x).1.im = (2⁻¹ : ℝ) • x.im ∧ (evenEnds x).2.im = -((2⁻¹ : ℝ) • x.im) ∧
      (evenEnds x).2.re = (evenEnds x).1.re - x.re := by
    and_intros <;> ext <;> norm_num [sharedEnds, ComplexPoint.im, ComplexPoint.re]; /-> i✝ : Fin 3  ⊢ -(1 / 2 * (x i✝).re) = 1 / 2 * (x i✝).re - (x i✝).re -/ ring
  have half : ‖(evenEnds x).1.im‖ = 2⁻¹ * ‖x.im‖ ∧ ‖(evenEnds x).2.im‖ = 2⁻¹ * ‖x.im‖ := by
    simp [parts, norm_smul]
  -- We move the cloud along, so that only one of its two kernels changes.
  have cloud (s : Carrier) := ((H.isEntireField_cloudDensity.integrable (x - ofSpace s.2)).mul_bdd
    ((differentiable_blurred (Φ := fun _ t => φ (s.1, t)) (by fun_prop)
      (by fun_prop) continuous_const fun _ _ => le _).continuous.comp
      (f := fun t => (0, ofSpace t)) (by fun_prop)).aestronglyMeasurable
    (.of_forall (norm_blurred_ofSpace_le fun _ => le _))).comp_add_right ((2⁻¹ : ℝ) • s.2)
  --> cloud : ∀ (s : Carrier), Integrable (fun t => cloudDensity (x - ofSpace s.2) (t + 2⁻¹ • s.2) * ((fun p => blurred (fun t => φ (s.1, t)) p.2) ∘ fun t => (0, ofSpace t)) (t + 2⁻¹ • s.2)) volume
  simp only [onDipole, onCharge, one_mul, fourVector_add, ends, ← Complex.coe_smul]
  --> ⊢ ‖(fourVector h fun p => ∫ (t : Space), cloudDensity (x - ofSpace p.2) t * blurred (fun t => φ (p.1, t)) (ofSpace t)) + ((fourVector h fun p => mirrorKernel (x - ofSpace p.2) * blurred (fun t => φ (p.1, t)) ((evenEnds x).1 + ↑(-2⁻¹) • ofSpace p.2)) + fourVector h fun p => dataMove.complexKernel (x - ofSpace p.2) * blurred (fun t => φ (p.1, t)) ((evenEnds x).2 + ↑2⁻¹ • ofSpace p.2))‖ ≤ …
  rw [add_mul, two_mul, add_mul, add_mul]
  --> ⊢ … ≤ (flowTaper c).eval (1 / 4) x.re * M + (brake_tip_gain Y * w * M + brake_tip_gain Y * w * M)
  refine norm_add_le_of_le ?_ (norm_add_le_of_le
    (H.norm_fourVector_le hh hm le (K := fun s => mirrorKernel (x - ofSpace s)) (by simp)
      (by linarith) fun δ hδ => ?_)
    (H.norm_fourVector_le hh hm le (K := fun s => dataMove.complexKernel (x - ofSpace s))
      (by simp) (by linarith) fun δ hδ => ?_))
  rotate_left
  --> δ : ℝ;  hδ : |δ| ≤ 1e-2
  --> ⊢ brake_lead * ‖mirrorKernel (x - ofSpace 0)‖ + brake_scale * ((∑ b, ‖mirrorKernel (x - ofSpace (δ • axis b)) - mirrorKernel (x - ofSpace 0)‖) / |δ|) ≤ w
  · refine le_of_eq_of_le ?_ (hw (-δ) (by simpa)).2
    --> ⊢ … = jointSize (-δ) (star x)
    simp only [mirrorKernel, ← map_sub, Complex.norm_conj, star_sub, star_ofSpace]
    --> ⊢ brake_lead * ‖dataMove.complexKernel (star x - ofSpace 0)‖ + brake_scale * ((∑ x_1, ‖dataMove.complexKernel (star x - ofSpace (δ • axis x_1)) - dataMove.complexKernel (star x - ofSpace 0)‖) / |δ|) = jointSize (-δ) (star x)
    simp [jointSize, steepness, ofSpace_smul, show ofSpace 0 = 0 from rfl, -neg_smul,
      neg_smul (δ : ℂ), sub_eq_add_neg]
  --> δ : ℝ;  hδ : |δ| ≤ 1e-2
  --> ⊢ brake_lead * ‖dataMove.complexKernel (x - ofSpace 0)‖ + brake_scale * ((∑ b, ‖dataMove.complexKernel (x - ofSpace (δ • axis b)) - dataMove.complexKernel (x - ofSpace 0)‖) / |δ|) ≤ w
  · refine le_of_eq_of_le ?_ (hw (-δ) (by simpa)).1
    --> ⊢ … = jointSize (-δ) x
    simp [jointSize, steepness, ofSpace_smul, show ofSpace 0 = 0 from rfl, -neg_smul,
      neg_smul (δ : ℂ), sub_eq_add_neg]
  -- In the cloud, the product rule at each point leaves a convolution of two tapers.
  --> ⊢ ‖fourVector h …‖ ≤ (flowTaper c).eval (1 / 4) x.re * M
  obtain ⟨G, hG, above, total⟩ :=
    (covers_flowTaper.integralLe (by simp) zero_le_one (-x.re)).comp_sub (evenEnds x).1.re
  --> G : Space → ℝ;  hG : Integrable G volume
  --> above : ∀ (t : Space), (fun t => 1 * ((sizeTaper ?m.572).eval (1 / 4) (t - (evenEnds x).1.re) * (kernelTaper 0 ?m.572).eval (1 / 4) (t - (evenEnds x).1.re - -x.re))) t ≤ G t
  --> total : ∫ (t : Space), G t ≤ (flowTaper ?m.572).eval (1 / 4) (-x.re)
  have := (norm_nonneg _).trans (le 0)
  --> this : 0 ≤ M
  grw [← Taper.eval_congr _ (norm_neg x.re), ← total, ← integral_mul_const]
  --> above : ∀ (t : Space), (fun t => 1 * ((sizeTaper c).eval (1 / 4) (t - (evenEnds x).1.re) * (kernelTaper 0 c).eval (1 / 4) (t - (evenEnds x).1.re - -x.re))) t ≤ G t
  --> total : ∫ (t : Space), G t ≤ (flowTaper c).eval (1 / 4) (-x.re)  ⊢ … ≤ ∫ (a : Space), G a * M
  refine le_of_eq_of_le
    (congrArg _ (.trans (congrArg _ (funext fun _ => (integral_add_right_eq_self ..).symm))
      (fourVector_integral cloud).2))
    (norm_integral_le_of_norm_le (hG.mul_const M) (.of_forall fun t => ?_))
  --> t : Space
  --> ⊢ ‖fourVector h fun x_1 => cloudDensity (x - ofSpace x_1.2) (t + 2⁻¹ • x_1.2) * ((fun p => blurred (fun t => φ (x_1.1, t)) p.2) ∘ fun t => (0, ofSpace t)) (t + 2⁻¹ • x_1.2)‖ ≤ G t * M
  have second := H.le_kernelTaper (AtHeight.ofSpace_sub ⟨hc, half.2.trans_le hx⟩ t).star zero_le_one
  --> second : ‖(star (ofSpace t - (evenEnds x).2)).re‖ ^ 0 * ‖dataMove.complexKernel (star (ofSpace t - (evenEnds x).2))‖ ≤ (kernelTaper 0 c).eval (1 / 4) (star (ofSpace t - (evenEnds x).2)).re
  rw [pow_zero, one_mul, ← Complex.norm_conj] at second
  --> second : ‖(starRingEnd ℂ) (dataMove.complexKernel (star (ofSpace t - (evenEnds x).2)))‖ ≤ …
  have key := norm_mul_le_of_le second <| H.norm_fourVector_le hh hm le (p := ofSpace t) (Y := 0)
    (a := 2⁻¹) (K := fun s => dataMove.complexKernel (ofSpace t - (evenEnds x).1 + ofSpace s))
    (by simp) (by simp) fun δ hδ => by
      --> δ : ℝ;  hδ : |δ| ≤ 1e-2
      --> ⊢ brake_lead * ‖dataMove.complexKernel (ofSpace t - (evenEnds x).1 + ofSpace 0)‖ + brake_scale * ((∑ b, ‖dataMove.complexKernel (ofSpace t - (evenEnds x).1 + ofSpace (δ • axis b)) - dataMove.complexKernel (ofSpace t - (evenEnds x).1 + ofSpace 0)‖) / |δ|) ≤ ?m.797
      rw [show ofSpace 0 = 0 from rfl, add_zero]
      --> ⊢ brake_lead * ‖dataMove.complexKernel (ofSpace t - (evenEnds x).1)‖ + brake_scale * ((∑ b, ‖… - dataMove.complexKernel (ofSpace t - (evenEnds x).1)‖) / |δ|) ≤ ?m.797
      exact H.le_sizeTaper hδ (.ofSpace_sub ⟨hc, half.1.trans_le hx⟩ t)
  --> key : ‖(starRingEnd ℂ) (dataMove.complexKernel (star (ofSpace t - (evenEnds x).2))) * fourVector h fun s => dataMove.complexKernel (ofSpace t - (evenEnds x).1 + ofSpace s.2) * blurred (fun t => φ (s.1, t)) (ofSpace t + ↑2⁻¹ • ofSpace s.2)‖ ≤ (kernelTaper 0 c).eval (1 / 4) (star (ofSpace t - (evenEnds x).2)).re * (brake_tip_gain 0 * (sizeTaper c).eval (1 / 4) (ofSpace t - (evenEnds x).1).re * M)
  grw [← above t]
  --> ⊢ … ≤ (fun t => 1 * ((sizeTaper c).eval (1 / 4) (t - (evenEnds x).1.re) * (kernelTaper 0 c).eval (1 / 4) (t - (evenEnds x).1.re - -x.re))) t * M
  rw [← fourVector_const_mul] at key
  --> key : ‖fourVector h fun x_1 => … * (dataMove.complexKernel (ofSpace t - (evenEnds x).1 + ofSpace x_1.2) * blurred (fun t => φ (x_1.1, t)) (ofSpace t + ↑2⁻¹ • ofSpace x_1.2))‖ ≤ …
  refine le_of_eq_of_le ?_ (key.trans_eq (by simp [brake_tip_gain, parts, ← sub_add]; /-> ⊢ (kernelTaper 0 c).eval 4⁻¹ (t - (evenEnds x).1.re + x.re) * ((sizeTaper c).eval 4⁻¹ (t - (evenEnds x).1.re) * M) = (sizeTaper c).eval 4⁻¹ (t - (evenEnds x).1.re) * (kernelTaper 0 c).eval 4⁻¹ (t - (evenEnds x).1.re + x.re) * M -/ ring))
  --> ⊢ … = ‖fourVector h fun x_1 => (starRingEnd ℂ) (dataMove.complexKernel (star (ofSpace t - (evenEnds x).2))) * (dataMove.complexKernel (ofSpace t - (evenEnds x).1 + ofSpace x_1.2) * blurred (fun t => φ (x_1.1, t)) (ofSpace t + ↑2⁻¹ • ofSpace x_1.2))‖
  congr! 3 with s
  --> s : Carrier
  --> ⊢ cloudDensity (x - ofSpace s.2) (t + 2⁻¹ • s.2) * ((fun p => blurred (fun t => φ (s.1, t)) p.2) ∘ fun t => (0, ofSpace t)) (t + 2⁻¹ • s.2) = … * (dataMove.complexKernel (ofSpace t - (evenEnds x).1 + ofSpace s.2) * blurred (fun t => φ (s.1, t)) (ofSpace t + ↑2⁻¹ • ofSpace s.2))
  simp only [cloudDensity, ends, ofSpace_add, ofSpace_smul, ← Complex.coe_smul,
    add_sub_add_right_eq_sub, mirrorKernel, Function.comp_apply, mul_left_comm (conj _), mul_assoc]
  --> ⊢ dataMove.complexKernel (ofSpace t + ↑2⁻¹ • ofSpace s.2 - ((evenEnds x).1 + ↑(-2⁻¹) • ofSpace s.2)) * (… * …) = dataMove.complexKernel (ofSpace t - (evenEnds x).1 + ofSpace s.2) * ((starRingEnd ℂ) (dataMove.complexKernel (star (ofSpace t - (evenEnds x).2))) * blurred (fun t => φ (s.1, t)) (ofSpace t + ↑2⁻¹ • ofSpace s.2))
  congr 2; push_cast; /-> ⊢ ofSpace t + 2⁻¹ • ofSpace s.2 - ((evenEnds x).1 + -2⁻¹ • ofSpace s.2) = ofSpace t - (evenEnds x).1 + ofSpace s.2 -/ module

/-- For a real dipole, one taper covers the cloud and both tips. -/
theorem norm_onDipole_ofSpace_le (x : Space) :
    ‖onDipole h (ofSpace x) φ‖ ≤ dipoleTaper.eval (1 / 4) x * M := by
  have real := H.strips.atHeight_ofSpace x
  --> real : AtHeight 0 (ofSpace x)
  refine (H.norm_onDipole_le hh hm le (Y := 0) real.1 (by simpa using real.2) (by simp)
    fun δ hδ => by rw [star_ofSpace, and_self]; exact H.le_sizeTaper hδ real).trans
    (mul_le_mul_of_nonneg_right ?_ ((norm_nonneg _).trans (le 0)))
  --> ⊢ (flowTaper 0).eval (1 / 4) (ofSpace x).re + 2 * brake_tip_gain 0 * (sizeTaper 0).eval (1 / 4) (ofSpace x).re ≤ dipoleTaper.eval (1 / 4) x
  have far : length_last ≤ length_far := by unfold length_far; omega
  have := (sizeTaper 0).nonneg (min (layerOf (1 / 4) x) length_last)
  --> this : 0 ≤ (sizeTaper 0).value (min (layerOf (1 / 4) x) length_last)
  rw [ComplexPoint.re_ofSpace, show brake_tip_gain 0 = 1 by simp [brake_tip_gain], mul_one]
  --> ⊢ (flowTaper 0).eval (1 / 4) x + 2 * (sizeTaper 0).eval (1 / 4) x ≤ dipoleTaper.eval (1 / 4) x
  refine le_trans (add_le_add le_rfl ?_) (add_div ..).ge
  --> ⊢ 2 * (sizeTaper 0).eval (1 / 4) x ≤ 2 * brake_taper 0 (min (min (layerOf (1 / 4) x) dipoleTaper.last) length_last) / max 1 (‖x‖ / ((↑(flowTaper 0).last + 1) * (1 / 4))) ^ 4
  simp only [Taper.eval, dipoleTaper, flowTaper, sizeTaper, min_assoc, min_eq_right far,
    mul_div_assoc] at this ⊢
  --> this : 0 ≤ brake_taper 0 (min (layerOf (1 / 4) x) length_last)
  --> ⊢ 2 * (brake_taper 0 (min (layerOf (1 / 4) x) length_last) / max 1 (‖x‖ / ((↑length_last + 1) * (1 / 4))) ^ 4) ≤ 2 * (brake_taper 0 (min (layerOf (1 / 4) x) length_last) / max 1 (‖x‖ / ((↑length_far + 1) * (1 / 4))) ^ 4)
  gcongr

end SlopeChecks

end Jellium.Sharp.Brake

end

end Jellium.Upper.Sharp.Brake.Cell

section Jellium.Upper.Sharp.Brake.Source

/-!
# The sources of the brake's form

The kernel of the move is `δ + w`. So after it, the density and the current at a point come from the
electron that hasn't moved (`bare`), and from dipoles of all lengths (`oneDipole`). We shall replace
the first part by a stencil on the shortest shells (`stencilled`), and the second by the fine rule
(`fineDipoles`).

A *probe* is a dipole together with one of the carriers of its charge or its current. All four
sources are *averages* in the sense of `Math/Analysis/Average.lean`, that is, integrals against
finite complex measures on the probes.

## Main statement

* `bare_add_integral`: the first two sources add up to the move.
-/

open MeasureTheory Real Finset Numerics Jellium.Math Jellium.Kick Jellium.Growth
open Complex (I)
open scoped Shortcuts ComplexConjugate

noncomputable section

namespace Jellium.Sharp.Brake

/-- The vector of a dipole, and a carrier at some distance from its middle. -/
abbrev Probe := Space × Carrier

/-- What the carrier of a probe carries: a density (0), or a component of a current. -/
@[simp] abbrev Probe.component (p : Probe) : Fin 4 := p.2.1

/-- The vector from the middle of its dipole to its carrier. -/
@[simp] abbrev Probe.offset (p : Probe) : Space := p.2.2

variable {X : Type} [MeasurableSpace X] (h c : ℝ) (f : Probe → ℂ)

/-- A function of probes, smoothed in the place of the carrier. -/
def smoothed (p : Probe) : ℂ := blurred (fun t => f (p.1, p.component, t)) (ofSpace p.offset)

/-- The density and the current of the electron that hasn't moved. Its dipole is at most as long as
the step `h`. -/
def bare : ℂ := fourVector h fun p => smoothed f (p.2, p.1, 0)

/-- The current along the axis, in the mean over the dipoles of length `d`, times 3. Its derivative
at the length 0 is the current of the electron that hasn't moved. -/
def outward (d : ℝ) : ℂ := ∫ n, ∑ b, (3 * n.1 b : ℝ) * smoothed f (d • n, b.succ, 0) ∂𝕊

/-- The electron that hasn't moved, with a stencil for its current. On the disc, the nodes of that
stencil are shrunk by the factor `c`. -/
def stencilled : ℂ :=
  smoothed f (0, 0, 0) - I * brake_scale * ∑ a ∈ range brake_nodes,
    (brake_stencil a / c : ℝ) * outward f (fromDisc brake_strip (c * brake_node a))

/-- The charge and the current of the real dipole `x`. -/
def oneDipole (x : Space) : ℂ := onDipole h (ofSpace x) fun u => f (x, u)

/-- The dipoles of the fine rule. -/
def fineDipoles : ℂ :=
  ∑ a ∈ range fine_count, fine_volume a * ∫ n, oneDipole h f (fine_length a • n) ∂𝕊

variable {f}

theorem blurred_ofSpace (φ : Space → ℂ) (t : Space) :
    blurred φ (ofSpace t) = ∫ u, unitGaussian 2 u * φ (t - u) := by
  rw [blurred, ← integral_sub_left_eq_self _ volume t]
  --> ⊢ ∫ (x : Space), complexGaussian 2 (ofSpace t - ofSpace (t - x)) * φ (t - x) = …
  simp only [← ofSpace_sub, sub_sub_cancel, complexGaussian_ofSpace]

theorem isAverage_unitGaussian : IsAverage fun φ : Space → ℂ => ∫ u, unitGaussian 2 u * φ u :=
  .integral ((integrable_gaussian (by simp)).div_const _).ofReal id

theorem isBdd_smoothed (hf : IsBdd f) : IsBdd (smoothed f) := by
  unfold smoothed
  --> ⊢ IsBdd fun p => blurred (fun t => f (p.1, p.component, t)) (ofSpace p.offset)
  simp only [blurred_ofSpace]
  --> ⊢ IsBdd fun p => ∫ (u : Space), ↑(unitGaussian 2 u) * f (p.1, p.component, p.offset - u)
  exact isAverage_unitGaussian.isBdd
    (hf.comp fun p : Space × Probe => (p.2.1, p.2.component, p.2.offset - p.1))

theorem isAverage_smoothed {S : (Probe → ℂ) → ℂ} (hS : IsAverage S) :
    IsAverage fun f => S (smoothed f) := by
  unfold smoothed
  --> ⊢ IsAverage fun f => S fun p => blurred (fun t => f (p.1, p.component, t)) (ofSpace p.offset)
  simp only [blurred_ofSpace]
  --> ⊢ IsAverage fun f => S fun p => ∫ (u : Space), ↑(unitGaussian 2 u) * f (p.1, p.component, p.offset - u)
  exact (hS.prod isAverage_unitGaussian).comp fun p => (p.1.1, p.1.2.1, p.1.2.2 - p.2)

theorem isAverage_bare : IsAverage (bare h) :=
  isAverage_smoothed ((isAverage_fourVector h).comp fun p => (p.2, p.1, 0))

theorem isBdd_coordinate (b : Fin 3) : IsBdd fun n : Dir => (3 * n.1 b : ℝ) :=
  ⟨by fun_prop, 3, fun n => by simpa using PiLp.norm_apply_le n.1 b⟩

theorem isAverage_stencilled : IsAverage (stencilled c) := by
  refine (isAverage_smoothed (.eval _)).sub (.const_mul (.sum _ fun a => .const_mul ?_ _) _)
  --> a : ℕ  ⊢ IsAverage fun f => outward f (fromDisc brake_strip (c * brake_node a))
  generalize fromDisc _ _ = d
  --> d : ℝ  ⊢ IsAverage fun f => outward f d
  exact (IsAverage.sum univ fun b => isAverage_smoothed
    (((IsAverage.mean 𝕊).mul (isBdd_coordinate b)).comp fun n => (d • n.1, b.succ, 0))).congr
    fun f hf => (integral_finsetSum _ fun b _ =>
      Dipoles.integrable_of_isBdd ((isBdd_coordinate b).mul ((isBdd_smoothed hf).comp _))).symm

/-- The charge of a real dipole, by the displacement `u` of its second end. -/
theorem onCharge_ofSpace (x : Space) (φ : ComplexPoint → ℂ) : onCharge 1 (ofSpace x) φ =
    (∫ u, conj (dataMove.kernel u) * (dataMove.kernel (u - x) * φ (ofSpace (u - (2⁻¹ : ℝ) • x)))) +
      (conj (dataMove.kernel x) * φ (ofSpace ((2⁻¹ : ℝ) • x)) +
        dataMove.kernel x * φ (ofSpace (-((2⁻¹ : ℝ) • x)))) := by
  simp only [onCharge, cloudDensity, evenEnds_ofSpace, ofDipole, ← ofSpace_sub,
    mirrorKernel_ofSpace, centred, Move.complexKernel_ofSpace, one_mul]
  --> ⊢ (∫ (t : Space), dataMove.kernel (t - 2⁻¹ • x) * (starRingEnd ℂ) (dataMove.kernel (t - -(2⁻¹ • x))) * φ (ofSpace t)) + … = (∫ (u : Space), (starRingEnd ℂ) (dataMove.kernel u) * (dataMove.kernel (u - x) * φ (ofSpace (u - 2⁻¹ • x)))) + ((starRingEnd ℂ) (dataMove.kernel x) * φ (ofSpace (2⁻¹ • x)) + dataMove.kernel x * φ (ofSpace (-(2⁻¹ • x))))
  rw [← integral_sub_right_eq_self _ ((2⁻¹ : ℝ) • x)]
  --> ⊢ ∫ (x_1 : Space), dataMove.kernel (x_1 - 2⁻¹ • x - 2⁻¹ • x) * (starRingEnd ℂ) (dataMove.kernel (x_1 - 2⁻¹ • x - -(2⁻¹ • x))) * φ (ofSpace (x_1 - 2⁻¹ • x)) ∂volume + … = …
  congr! 3 with u
  --> ⊢ dataMove.kernel (x✝ - 2⁻¹ • x - 2⁻¹ • x) * (starRingEnd ℂ) (dataMove.kernel (x✝ - 2⁻¹ • x - -(2⁻¹ • x))) * φ (ofSpace (x✝ - 2⁻¹ • x)) = (starRingEnd ℂ) (dataMove.kernel x✝) * (dataMove.kernel (x✝ - x) * φ (ofSpace (x✝ - 2⁻¹ • x)))
  norm_num [sub_sub, ← add_smul]; /-> ⊢ dataMove.kernel (x✝ - x) * … * φ (ofSpace (x✝ - (1 / 2) • x)) = (starRingEnd ℂ) (dataMove.kernel x✝) * (dataMove.kernel (x✝ - x) * φ (ofSpace (x✝ - (1 / 2) • x))) -/ ring

theorem isBdd_kernel : IsBdd dataMove.kernel := ⟨by fun_prop, dataMove.isSchwartz_kernel.bounded⟩

/-- Any average over dipoles gives an average over their charges and currents. -/
theorem isAverage_oneDipole :
    (∀ f, IsBdd f → IsBdd (oneDipole h f)) ∧
    ∀ {S : (Space → ℂ) → ℂ}, IsAverage S → IsAverage fun f => S (oneDipole h f) := by
  have mean := IsAverage.integral dataMove.isSchwartz_kernel.conjugate.integrable id
  --> mean : IsAverage fun f => ∫ (y : Space), (starRingEnd ℂ) (dataMove.kernel y) * f (id y)
  have tip := isBdd_kernel.comp fun p : Probe => p.1 - p.2.2
  --> tip : IsBdd fun y => dataMove.kernel (y.1 - y.2.2)
  have far := isBdd_kernel.comp fun p : Probe × Space => p.2 - (p.1.1 - p.1.2.2)
  --> far : IsBdd fun y => dataMove.kernel (y.2 - (y.1.1 - y.1.2.2))
  let first (p : Probe) : Probe := (p.1, p.2.1, (2⁻¹ : ℝ) • (p.1 - p.2.2))
  let second (p : Probe) : Probe := (p.1, p.2.1, -(first p).2.2)
  let third (p : Probe × Space) : Probe := (p.1.1, p.1.2.1, p.2 - (first p.1).2.2)
  have parts {f} (hf : IsBdd f) := And.intro (mean.isBdd ((far.mul (hf.comp third)).comp Prod.swap))
    (And.intro (tip.conjugate.mul (hf.comp first)) (tip.mul (hf.comp second)))
  --> parts : ∀ {f : Probe → ℂ}, IsBdd f → (IsBdd fun y => ∫ (y_1 : Space), (starRingEnd ℂ) (dataMove.kernel y_1) * (fun x => dataMove.kernel ((x, y).swap.2 - ((x, y).swap.1.1 - (x, y).swap.1.2.2)) * f (third (x, y).swap)) (id y_1)) ∧ (IsBdd fun x => (starRingEnd ℂ) (dataMove.kernel (x.1 - x.2.2)) * f (first x)) ∧ IsBdd fun x => dataMove.kernel (x.1 - x.2.2) * f (second x)
  unfold oneDipole onDipole
  --> ⊢ (∀ (f : Probe → ℂ), IsBdd f → IsBdd fun x => fourVector h fun p => onCharge 1 (ofSpace x - ofSpace p.2) (blurred fun t => (fun u => f (x, u)) (p.1, t))) ∧ ∀ {S : (Space → ℂ) → ℂ}, IsAverage S → IsAverage fun f => S fun x => fourVector h fun p => onCharge 1 (ofSpace x - ofSpace p.2) (blurred fun t => (fun u => f (x, u)) (p.1, t))
  simp only [← ofSpace_sub, onCharge_ofSpace]
  refine ⟨fun f hf => ?_, fun {S} hS => ?_⟩
  --> f : Probe → ℂ;  hf : IsBdd f
  --> ⊢ IsBdd fun x => fourVector h fun p => (∫ (u : Space), (starRingEnd ℂ) (dataMove.kernel u) * (dataMove.kernel (u - (x - p.2)) * blurred (fun t => f (x, p.1, t)) (ofSpace (u - 2⁻¹ • (x - p.2))))) + ((starRingEnd ℂ) (dataMove.kernel (x - p.2)) * blurred (fun t => f (x, p.1, t)) (ofSpace (2⁻¹ • (x - p.2))) + dataMove.kernel (x - p.2) * blurred (fun t => f (x, p.1, t)) (ofSpace (-(2⁻¹ • (x - p.2)))))
  · obtain ⟨a, b, c⟩ := parts (isBdd_smoothed hf)
    --> a : IsBdd fun y => ∫ (y_1 : Space), (starRingEnd ℂ) (dataMove.kernel y_1) * (fun x => dataMove.kernel ((x, y).swap.2 - ((x, y).swap.1.1 - (x, y).swap.1.2.2)) * smoothed f (third (x, y).swap)) (id y_1)
    --> b : IsBdd fun x => (starRingEnd ℂ) (dataMove.kernel (x.1 - x.2.2)) * smoothed f (first x)
    --> c : IsBdd fun x => dataMove.kernel (x.1 - x.2.2) * smoothed f (second x)
    exact (isAverage_fourVector h).isBdd ((a.add (b.add c)).comp Prod.swap)
  --> S : (Space → ℂ) → ℂ;  hS : IsAverage S
  --> ⊢ IsAverage fun f => S fun x => fourVector h fun p => (∫ (u : Space), (starRingEnd ℂ) (dataMove.kernel u) * (dataMove.kernel (u - (x - p.2)) * blurred (fun t => f (x, p.1, t)) (ofSpace (u - 2⁻¹ • (x - p.2))))) + ((starRingEnd ℂ) (dataMove.kernel (x - p.2)) * blurred (fun t => f (x, p.1, t)) (ofSpace (2⁻¹ • (x - p.2))) + dataMove.kernel (x - p.2) * blurred (fun t => f (x, p.1, t)) (ofSpace (-(2⁻¹ • (x - p.2)))))
  have all := hS.prod (isAverage_fourVector h)
  --> all : IsAverage fun F => S fun x => fourVector h fun y => F (x, y)
  refine (isAverage_smoothed ((((all.prod mean).mul far).comp third).add
    (((all.mul tip.conjugate).comp first).add ((all.mul tip).comp second)))).congr fun f hf => ?_
  --> f : Probe → ℂ;  hf : IsBdd f  ⊢ (long)
  obtain ⟨a, b, c⟩ := parts (isBdd_smoothed hf)
  --> a : IsBdd fun y => ∫ (y_1 : Space), (starRingEnd ℂ) (dataMove.kernel y_1) * (fun x => dataMove.kernel ((x, y).swap.2 - ((x, y).swap.1.1 - (x, y).swap.1.2.2)) * smoothed f (third (x, y).swap)) (id y_1)
  --> b : IsBdd fun x => (starRingEnd ℂ) (dataMove.kernel (x.1 - x.2.2)) * smoothed f (first x)
  --> c : IsBdd fun x => dataMove.kernel (x.1 - x.2.2) * smoothed f (second x)  ⊢ (long)
  exact ((all.map_add a (b.add c)).trans (congrArg _ (all.map_add b c))).symm

theorem isAverage_fineDipoles : IsAverage (fineDipoles h) := .sum _ fun a =>
  ((isAverage_oneDipole h).2 ((IsAverage.mean 𝕊).comp fun n => fine_length a • n.1)).const_mul _

/-- **The move turns a point into itself and the charges of all dipoles.** -/
theorem avg_pair_eq {φ : Space → ComplexPoint → ℂ}
    (hφ : IsBdd fun p : Space × Space => φ p.1 (ofSpace p.2)) :
    Integrable (fun x => onCharge 1 (ofSpace x) (φ x)) ∧
    (dataMove.isSymbol.weight.pair.avg fun q => φ (q.2 - q.1) (ofSpace ((2⁻¹ : ℝ) • (q.1 + q.2)))) =
      φ 0 (ofSpace 0) + ∫ x, onCharge 1 (ofSpace x) (φ x) := by
  have ⟨hi, hi'⟩ :=
    And.intro dataMove.isSchwartz_kernel.integrable dataMove.isSchwartz_kernel.conjugate.integrable
  --> hi : Integrable dataMove.kernel volume
  --> hi' : Integrable (fun x => (starRingEnd ℂ) (dataMove.kernel x)) volume
  have hg := hφ.comp fun q : Dipole => (q.2 - q.1, (2⁻¹ : ℝ) • (q.1 + q.2))
  -- The pair of kernels `δ + w` has four terms: the point itself, two tips, and the cloud.
  --> hg : IsBdd fun y => φ (y.2 - y.1, 2⁻¹ • (y.1 + y.2)).1 (ofSpace (y.2 - y.1, 2⁻¹ • (y.1 + y.2)).2)
  have cloud := (hφ.comp fun p : Space × Space => (p.1, p.2 - (2⁻¹ : ℝ) • p.1)).integrable_mul
    (hi'.convolution_integrand (.mul ℂ ℂ) hi.comp_neg)
  --> cloud : Integrable (fun x => ((ContinuousLinearMap.mul ℂ ℂ) ((starRingEnd ℂ) (dataMove.kernel x.2))) (dataMove.kernel (-(x.1 - x.2))) * φ (x.1, x.2 - 2⁻¹ • x.1).1 (ofSpace (x.1, x.2 - 2⁻¹ • x.1).2)) (volume.prod volume)
  have first := (hφ.comp fun x => (x, (2⁻¹ : ℝ) • x)).integrable_mul hi'
  --> first : Integrable (fun x => (starRingEnd ℂ) (dataMove.kernel x) * φ (x, 2⁻¹ • x).1 (ofSpace (x, 2⁻¹ • x).2)) volume
  have second := (hφ.comp fun x => (x, -((2⁻¹ : ℝ) • x))).integrable_mul hi
  --> second : Integrable (fun x => dataMove.kernel x * φ (x, -(2⁻¹ • x)).1 (ofSpace (x, -(2⁻¹ • x)).2)) volume
  simp only [ContinuousLinearMap.mul_apply', neg_sub, mul_assoc] at cloud
  --> cloud : Integrable (fun x => (starRingEnd ℂ) (dataMove.kernel x.2) * (dataMove.kernel (x.2 - x.1) * φ x.1 (ofSpace (x.2 - 2⁻¹ • x.1)))) (volume.prod volume)
  simp only [onCharge_ofSpace]
  refine ⟨cloud.integral_prod_left.add (first.add second), ?_⟩
  --> ⊢ … = φ 0 (ofSpace 0) + ∫ (x : Space), (∫ (u : Space), (starRingEnd ℂ) (dataMove.kernel u) * (dataMove.kernel (u - x) * φ x (ofSpace (u - 2⁻¹ • x)))) + ((starRingEnd ℂ) (dataMove.kernel x) * φ x (ofSpace (2⁻¹ • x)) + dataMove.kernel x * φ x (ofSpace (-(2⁻¹ • x))))
  rw [integral_add cloud.integral_prod_left (first.fun_add second), integral_add first second,
    integral_integral_swap cloud, hg.avg_pair,
    dataMove.isSymbol.avg_weight (hg.conjugate.avg _).conjugate]
  simp only [fun s => dataMove.isSymbol.avg_weight (hg.comp (s, ·)).conjugate, multiplyAtZero,
    map_add, ← integral_conj, map_mul, Complex.conj_conj, ← Move.kernel.eq_1]
  have ⟨one, other⟩ := And.intro (IsAverage.integral hi id) (IsAverage.integral hi' id)
  --> one : IsAverage fun f => ∫ (y : Space), dataMove.kernel y * f (id y)
  --> other : IsAverage fun f => ∫ (y : Space), (starRingEnd ℂ) (dataMove.kernel y) * f (id y)  ⊢ (long)
  refine (congrArg _ ((one.map_add (hg.comp (·, 0)) (other.isBdd (hg.comp Prod.swap))).trans
    (congrArg₂ _ (integral_neg_eq_self ..).symm (one.comm other hg)))).trans ?_
  have shift (u) : ∫ s, dataMove.kernel s * φ (u - s) (ofSpace ((2⁻¹ : ℝ) • (s + u))) =
      ∫ x, dataMove.kernel (u - x) * φ x (ofSpace (u - (2⁻¹ : ℝ) • x)) := by
    rw [← integral_sub_left_eq_self _ volume u]; /-> ⊢ ∫ (x : Space), dataMove.kernel (u - x) * φ (u - (u - x)) (ofSpace (2⁻¹ • (u - x + u))) = … -/ congr! 5 <;> module
  simp [dataMove.kernel_neg, integral_const_mul, shift, -smul_add]
  ring

/-- The electron that hasn't moved and all the dipoles together give the density and the current
after the move. -/
theorem bare_add_integral (hf : IsBdd f) :
    Integrable (oneDipole h f) ∧
    bare h f + ∫ x, oneDipole h f x =
      fourVector h fun p => dataMove.isSymbol.weight.pair.avg fun q =>
        smoothed f (q.2 - q.1 + p.2, p.1, (2⁻¹ : ℝ) • (q.1 + q.2)) := by
  have key (p : Carrier) := avg_pair_eq (φ := fun x => blurred fun t => f (x + p.2, p.1, t))
    ((isBdd_smoothed hf).comp fun q : Space × Space => (q.1 + p.2, p.1, q.2))
  --> key : ∀ (p : Carrier), Integrable (fun x => onCharge 1 (ofSpace x) (blurred fun t => f (x + p.2, p.1, t))) volume ∧ (⋯.weight.pair.avg fun q => blurred (fun t => f (q.2 - q.1 + p.2, p.1, t)) (ofSpace (2⁻¹ • (q.1 + q.2)))) = blurred (fun t => f (0 + p.2, p.1, t)) (ofSpace 0) + ∫ (x : Space), onCharge 1 (ofSpace x) (blurred fun t => f (x + p.2, p.1, t))
  obtain ⟨hi, e⟩ := fourVector_integral (h := h) fun p => (key p).1.comp_sub_right p.2
  --> hi : Integrable (fun x => fourVector h fun x_1 => onCharge 1 (ofSpace (x - x_1.2)) (blurred fun t => f (x - x_1.2 + x_1.2, x_1.1, t))) volume
  --> e : (fourVector h fun x => ∫ (x_1 : Space), onCharge 1 (ofSpace (x_1 - x.2)) (blurred fun t => f (x_1 - x.2 + x.2, x.1, t))) = ∫ (x : Space), fourVector h fun x_1 => onCharge 1 (ofSpace (x - x_1.2)) (blurred fun t => f (x - x_1.2 + x_1.2, x_1.1, t))
  simp only [smoothed, (key _).2, fourVector_add]
  --> ⊢ Integrable (oneDipole h f) volume ∧ … = (fourVector h fun p => blurred (fun t => f (0 + p.2, p.1, t)) (ofSpace 0)) + fourVector h fun p => ∫ (x : Space), onCharge 1 (ofSpace x) (blurred fun t => f (x + p.2, p.1, t))
  rw [funext fun p : Carrier => (integral_sub_right_eq_self (μ := volume)
    (fun x => onCharge 1 (ofSpace x) (blurred fun t => f (x + p.2, p.1, t))) p.2).symm, e]
  --> ⊢ Integrable (oneDipole h f) volume ∧ … = … + ∫ (x : Space), fourVector h fun x_1 => onCharge 1 (ofSpace (x - x_1.2)) (blurred fun t => f (x - x_1.2 + x_1.2, x_1.1, t))
  simp only [sub_add_cancel, ofSpace_sub, zero_add] at hi ⊢
  --> hi : Integrable (fun x => fourVector h fun x_1 => onCharge 1 (ofSpace x - ofSpace x_1.2) (blurred fun t => f (x, x_1.1, t))) volume
  --> ⊢ Integrable (oneDipole h f) volume ∧ … = (fourVector h fun p => blurred (fun t => f (p.2, p.1, t)) (ofSpace 0)) + ∫ (x : Space), fourVector h fun x_1 => onCharge 1 (ofSpace x - ofSpace x_1.2) (blurred fun t => f (x, x_1.1, t))
  exact ⟨hi, rfl⟩

theorem isAverage_integral : IsAverage fun f => ∫ x, oneDipole h f x :=
  ((isAverage_smoothed (((isAverage_fourVector h).prod
    (.integral dataMove.isSymbol.weight.pair.integrable id)).comp fun p =>
      (p.2.2 - p.2.1 + p.1.2, p.1.1, (2⁻¹ : ℝ) • (p.2.1 + p.2.2)))).sub (isAverage_bare h)).congr
    fun _ hf => sub_eq_of_eq_add' (bare_add_integral h hf).2.symm

end Jellium.Sharp.Brake

end

end Jellium.Upper.Sharp.Brake.Source

section Jellium.Upper.Sharp.Brake.Link

/-!
# The brake's form, as the energy of a source

`Upper/Brake/Form.lean` defines the value of a form by the density matrix after the move. But we can
compute only the one before it. So here we put the move into the source. Two probes interact through
an entry of the form, weighted with the density matrix of their dipoles (`pairPotential`). The exact
source moves that density matrix, and restores the two hazes.

## Main statement

* `TermChecks.selfEnergy_exactSource`: the energy of the exact source is the value of the form.
-/

open MeasureTheory Real Finset Numerics Jellium.Math Jellium.Kick Jellium.Growth Jellium.Brake
open Complex (I)
open scoped Shortcuts ComplexConjugate

noncomputable section

namespace Jellium.Sharp.Brake

/-- The normalised two-body density matrix of real dipoles. -/
def realJoint (A B : Dipole) : ℂ := joint (ofDipole A) (ofDipole B)

/-- A bounded function of two dipoles, which is invariant under translations. -/
structure IsUniform (Γ : Dipole → Dipole → ℂ) : Prop where
  isBdd : IsBdd fun p : Dipole × Dipole => Γ p.1 p.2
  translate : ∀ a A B, Γ ((a, a) + A) ((a, a) + B) = Γ A B

/-- The integral of a function of two dipoles, against the kernel `k` of the displacement of the
first. -/
def againstKernel (k : Kernel) (Γ : Dipole → Dipole → ℂ) (A B : Dipole) : ℂ :=
  ∫ r, k r * Γ ((r, r) + A) B

/-- The dipole of a probe whose carrier is at the origin. -/
def place (p : Probe) : Dipole := (-p.offset, -p.offset) + centred p.1

/-- The interaction of two probes. We integrate over their distance. -/
def pairPotential (p : Probe × Probe) : ℂ :=
  againstKernel (entry 2 p.1.component p.2.component) realJoint (place p.1) (place p.2)

/-- The exact source, if the current is a difference with the step `h`. -/
def exactSource (h : ℝ) (f : Probe → ℂ) : ℂ := bare h f + ∫ x, oneDipole h f x

/-- The symbol of `carrierDeriv`. -/
def carrierSymbol (q : Space) : Fin 4 → ℂ := Fin.cases 1 fun a => I * q a / brake_scale

variable {Γ : Dipole → Dipole → ℂ} (k : Kernel) (A B : Dipole) (α β : Fin 4)

@[fun_prop] theorem measurable_place : Measurable place := by unfold place; /-> ⊢ Measurable fun p => (-p.offset, -p.offset) + centred p.1 -/ fun_prop

/-- The haze is the heat kernel for a unit time. -/
theorem unitGaussian_two (u : Space) : unitGaussian 2 u = heat 1 u := by
  rw [heat_apply one_pos, unitGaussian, heatPeak, gaussianMass,
    show 4 * 1 = (2 : ℝ) ^ 2 by norm_num, div_inv_eq_mul, sqrt_mul pi_pos.le, sqrt_sq zero_le_two,
    inv_mul_eq_div]

theorem isUniform_realJoint : IsUniform realJoint := by
  obtain ⟨-, C, hC⟩ := isCorrelation_data.isBdd
  --> C : ℝ;  hC : ∀ (x : Dipole × Dipole), ‖correlation dataPhase x.1 x.2‖ ≤ C
  have one := norm_coherence_le isPhase_dataPhase
  --> one : ∀ (A : Dipole), ‖coherence dataPhase A‖ ≤ 1
  refine ⟨⟨Continuous.measurable (by unfold realJoint ofDipole; fun_prop), _, fun p =>
      (congrArg _ (joint_ofDipole ..)).trans_le
        (norm_add_le_of_le (hC p) (norm_mul_le_of_le le_rfl (norm_mul_le_of_le (one _) (one _))))⟩,
    fun _ _ _ => ?_⟩
  --> x✝² : Space;  x✝¹ x✝ : Dipole  ⊢ realJoint ((x✝², x✝²) + x✝¹) ((x✝², x✝²) + x✝) = realJoint x✝¹ x✝
  simp only [realJoint, joint_ofDipole, isCorrelation_data.translate, coherence_translate]

theorem realJoint_comm : realJoint A B = realJoint B A := by
  simp only [realJoint, joint_ofDipole, (isSymmetric_correlation isPhase_dataPhase).comm A,
    mul_comm]

theorem isAverage_kernel : IsAverage fun f : Space → ℂ => ∫ r, k r * f r :=
  .integral k.integrable.ofReal id

theorem isAverage_move : IsAverage dataMove.isSymbol.weight.pair.avg :=
  .integral dataMove.isSymbol.weight.pair.integrable id

namespace IsUniform

variable (hΓ : IsUniform Γ)
include hΓ

/-- We move the first electron, and then exchange the two. -/
theorem conjugateBy : IsUniform fun B => conjugateBy dataMove.isSymbol.weight (Γ · B) :=
  ⟨(hΓ.isBdd.comp fun p : (Dipole × Dipole) × Dipole => (p.1.2 - p.2, p.1.1)).avg _, by
    --> ⊢ ∀ (a : Space) (A B : Dipole), Kick.conjugateBy ⋯.weight (fun x => Γ x ((a, a) + A)) ((a, a) + B) = Kick.conjugateBy ⋯.weight (fun x => Γ x A) B
    simp only [Kick.conjugateBy, add_sub_assoc, hΓ.translate, implies_true]⟩

theorem againstKernel_comm :
    againstKernel k (fun A B => Γ B A) A B = againstKernel (mirror k) Γ B A := by
  rw [againstKernel, ← integral_neg_eq_self]
  --> ⊢ ∫ (x : Space), ↑(k (-x)) * Γ B ((-x, -x) + A) = againstKernel (mirror k) Γ B A
  refine congrArg _ (funext fun r => ?_)
  --> r : Space  ⊢ ↑(k (-r)) * Γ B ((-r, -r) + A) = ↑((mirror k) r) * Γ ((r, r) + B) A
  rw [← hΓ.translate r, ← add_assoc]
  --> ⊢ ↑(k (-r)) * Γ ((r, r) + B) ((r, r) + (-r, -r) + A) = ↑((mirror k) r) * Γ ((r, r) + B) A
  simp [Prod.mk_zero_zero]

/-- These integrals are measurable and bounded, however the dipoles and the choice among finitely
many kernels depend on a parameter. -/
theorem isBdd_againstKernel {X : Type} [MeasurableSpace X]
    (K : Fin 4 → Fin 4 → Kernel) (α β : X → Fin 4)
    (A B : X → Dipole) (hm : Measurable fun x => ((α x, β x), A x, B x) := by fun_prop) :
    IsBdd fun x => againstKernel (K (α x) (β x)) Γ (A x) (B x) := by
  have each (i : Fin 4 × Fin 4) := (isAverage_kernel (K i.1 i.2)).isBdd
    (hΓ.isBdd.comp fun p : Space × Dipole × Dipole => ((p.1, p.1) + p.2.1, p.2.2))
  --> each : ∀ (i : Fin 4 × Fin 4), IsBdd fun y => ∫ (r : Space), ↑((K i.1 i.2) r) * (fun x => Γ (((x, y).1, (x, y).1) + (x, y).2.1, (x, y).2.2).1 (((x, y).1, (x, y).1) + (x, y).2.1, (x, y).2.2).2) r
  choose C le using (each · |>.2)
  --> C : Fin 4 × Fin 4 → ℝ
  --> le : ∀ (x : Fin 4 × Fin 4) (x_1 : Dipole × Dipole), ‖∫ (r : Space), ↑((K x.1 x.2) r) * (fun x => Γ (((x, x_1).1, (x, x_1).1) + (x, x_1).2.1, (x, x_1).2.2).1 (((x, x_1).1, (x, x_1).1) + (x, x_1).2.1, (x, x_1).2.2).2) r‖ ≤ C x
  obtain ⟨M, hM⟩ := Finite.exists_le C
  --> M : ℝ;  hM : ∀ (i : Fin 4 × Fin 4), C i ≤ M
  exact IsBdd.comp (f := fun p : _ × _ × _ => againstKernel (↿K p.1) Γ p.2.1 p.2.2)
    ⟨measurable_from_prod_countable_right (each · |>.1), M, fun p => (le _ p.2).trans (hM _)⟩ _ hm

/-- Smoothing the place of one dipole convolves the kernel. -/
theorem againstKernel_convolution (l : Kernel) :
    ∫ u, l u * againstKernel k Γ ((u, u) + A) B = againstKernel (l ⋆ k) Γ A B := by
  simp only [againstKernel, convolution_apply, ← integral_complex_ofReal, ← integral_mul_const,
    ← integral_const_mul]
  --> ⊢ ∫ (u : Space) (a : Space), ↑(l u) * (↑(k a) * Γ ((a, a) + ((u, u) + A)) B) = ∫ (r : Space) (a : Space), ↑(l a * k (r - a)) * Γ ((r, r) + A) B
  refine .trans (congrArg _ (funext fun u => .trans ?_ (integral_add_right_eq_self _ u)))
    (integral_integral_swap
      ((hΓ.isBdd.comp fun p : Space × Space => ((p.1, p.1) + A, B)).integrable_mul
        (l.integrable.convolution_integrand (.mul ℝ ℝ) k.integrable).ofReal)).symm
  --> u : Space
  --> ⊢ ∫ (a : Space), … = ∫ (x : Space), ↑(l u * k (x + u - u)) * Γ ((x + u, x + u) + A) B ∂volume
  simp [← add_assoc, mul_assoc]

/-- The exact source applies the move to one electron, and gives one haze back to the kernel. -/
theorem exactSource_againstKernel (h : ℝ) (K : Fin 4 → Kernel) :
    exactSource h (fun p => againstKernel (K p.component) Γ (place p) B) =
      fourVector h fun p => againstKernel (mirror (heat 1 ⋆ K p.1))
        (fun B => Kick.conjugateBy dataMove.isSymbol.weight (Γ · B)) B (centred p.2) := by
  refine (bare_add_integral h
    (hΓ.isBdd_againstKernel (fun α _ => K α) (·.2.1) (·.2.1) place fun _ => B :)).2.trans
    (congrArg _ (funext fun p => ?_))
  --> p : Carrier
  --> ⊢ (⋯.weight.pair.avg fun q => smoothed (fun x => againstKernel (K x.2.1) Γ (place x) B) (q.2 - q.1 + p.2, p.1, 2⁻¹ • (q.1 + q.2))) = …
  have ends (q : Dipole) (u) :
      place (q.2 - q.1 + p.2, p.1, (2⁻¹ : ℝ) • (q.1 + q.2) - u) = (u, u) + (centred p.2 - q) := by
    refine Prod.ext ?_ ?_ <;> dsimp [place, centred] <;> module
  simp only [smoothed, blurred_ofSpace, ends, unitGaussian_two, hΓ.againstKernel_convolution,
    ← hΓ.conjugateBy.againstKernel_comm]
  --> ⊢ (⋯.weight.pair.avg fun q => againstKernel ((Brake.convolution (heat 1)) (K (Probe.component …))) Γ (centred p.2 - q) B) = againstKernel … (fun A B => Kick.conjugateBy ⋯.weight (fun x => Γ x B) A) (centred p.2) B
  simp only [againstKernel, Kick.conjugateBy, add_sub_assoc, Probe.component]
  --> ⊢ (⋯.weight.pair.avg fun q => ∫ (r : Space), ↑(… r) * Γ ((r, r) + (centred p.2 - q)) B) = ∫ (r : Space), ↑(((Brake.convolution (heat 1)) (K p.1)) r) * ⋯.weight.pair.avg fun p_1 => Γ ((r, r) + (centred p.2 - p_1)) B
  exact isAverage_move.comm (isAverage_kernel _)
    (hΓ.isBdd.comp fun x : Dipole × Space => ((x.2, x.2) + (centred p.2 - x.1), B))

end IsUniform

theorem isBdd_pairPotential : IsBdd pairPotential :=
  isUniform_realJoint.isBdd_againstKernel (entry 2) _ _ _ _

namespace TermChecks

variable (H : TermChecks) {z : ℕ}
include H

/-- The transform of an entry is that of its row, times a factor for each current. -/
theorem symbol_entry (hz : z ≤ 2) (q : Space) :
    symbol q (entry z α β) = carrierSymbol q α *
      conj (carrierSymbol q β) * brake_symbol (min α.1 1 + min β.1 1) z (‖q‖ ^ 2) := by
  have each (α k) : symbol q (carrierDeriv α k) = carrierSymbol q α * symbol q k := by
    cases α using Fin.cases <;> simp [carrierDeriv, carrierSymbol]; /-> i✝ : Fin 3  ⊢ (↑brake_scale)⁻¹ * (I * ↑(q.ofLp i✝) * (symbol q) k) = I * ↑(q.ofLp i✝) / ↑brake_scale * (symbol q) k -/ ring
  simp [entry, each, H.symbol_row _ hz, mul_assoc]

theorem mirror_entry (hz : z ≤ 2) : mirror (entry z α β) = entry z β α :=
  eq_of_symbol fun q => by simp [H.symbol_entry _ _ hz, add_comm, mul_comm]

theorem pairPotential_comm (x y : Probe) : pairPotential (x, y) = pairPotential (y, x) := by
  rw [pairPotential, ← H.mirror_entry _ _ le_rfl, ← isUniform_realJoint.againstKernel_comm,
    ← funext₂ realJoint_comm]
  --> ⊢ againstKernel (entry 2 (x, y).2.component (x, y).1.component) realJoint (place (x, y).2) (place (x, y).1) = pairPotential (y, x)
  rfl

/-- **The form is the energy of the exact source.** -/
theorem selfEnergy_exactSource (pos : 0 < brake_scale) (h : ℝ) :
    (selfEnergy pairPotential (exactSource h)).re =
      Form.value (row · 0) (pairIntegral (moved dataMove.isSymbol.weight realJoint)) h := by
  -- Apply the source to each electron in turn.
  have once := isUniform_realJoint.conjugateBy
  --> once : IsUniform fun B => conjugateBy ⋯.weight fun x => realJoint x B
  have restored (α β) : mirror (heat 1 ⋆ mirror (heat 1 ⋆ entry 2 α β)) = entry 0 α β :=
    eq_of_symbol fun q => by
      --> α β : Fin 4;  q : Space
      --> ⊢ (symbol q) (mirror ((Brake.convolution (heat 1)) (mirror ((Brake.convolution (heat 1)) (entry 2 α β))))) = (symbol q) (entry 0 α β)
      simp [H.symbol_entry α β le_rfl, H.symbol_entry α β zero_le_two, symbol_heat,
        brake_symbol_eq _ 2, gaussian, -Complex.ofReal_exp]
      --> ⊢ ↑(rexp (-‖q‖ ^ 2)) * (↑(rexp (-‖q‖ ^ 2)) * (carrierSymbol q α * (starRingEnd ℂ) (carrierSymbol q β) * ↑(brake_symbol (min (↑α) 1 + min (↑β) 1) 2 (‖q‖ ^ 2)))) = carrierSymbol q α * (starRingEnd ℂ) (carrierSymbol q β) * (↑(rexp (-‖q‖ ^ 2)) ^ 2 * ↑(brake_symbol (min (↑α) 1 + min (↑β) 1) 2 (‖q‖ ^ 2)))
      ring
  have twice (A B) : conjugateBy dataMove.isSymbol.weight
        (fun B => conjugateBy dataMove.isSymbol.weight (realJoint · B) A) B =
      moved dataMove.isSymbol.weight realJoint A B :=
    isAverage_move.comm isAverage_move
      (isUniform_realJoint.isBdd.comp fun p : Dipole × Dipole => (A - p.2, B - p.1))
  have symm : (fun A B => moved dataMove.isSymbol.weight realJoint B A) =
      moved dataMove.isSymbol.weight realJoint := by
    ext A B; rw [← twice]
    --> A B : Dipole
    --> ⊢ conjugateBy ⋯.weight (fun B_1 => conjugateBy ⋯.weight (fun x => realJoint x B_1) B) A = moved ⋯.weight realJoint A B
    exact Weight.avg_congr _ fun _ => Weight.avg_congr _ fun _ => realJoint_comm ..
  have cross (α A B) := once.conjugateBy.againstKernel_comm (entry 0 α 0) A B
  --> cross : ∀ (α : Fin 4) (A B : Dipole), againstKernel (entry 0 α 0) (fun A B => conjugateBy ⋯.weight (fun x => conjugateBy ⋯.weight (fun x_1 => realJoint x_1 x) B) A) A B = againstKernel (mirror (entry 0 α 0)) (fun B => conjugateBy ⋯.weight fun x => conjugateBy ⋯.weight (fun x_1 => realJoint x_1 x) B) B A
  simp only [selfEnergy, pairPotential,
    fun β B => isUniform_realJoint.exactSource_againstKernel B h (entry 2 · β)]
  --> ⊢ (exactSource h fun y => fourVector h fun p => againstKernel (mirror ((Brake.convolution (heat 1)) (entry 2 p.1 y.component))) (fun B => conjugateBy ⋯.weight fun x => realJoint x B) (place y) (centred p.2)).re = …
  rw [IsAverage.comm (S := exactSource h) ((isAverage_bare h).add (isAverage_integral h))
    (isAverage_fourVector h) (once.isBdd_againstKernel
      (fun α β => mirror (heat 1 ⋆ entry 2 α β)) (·.2.1) (·.1.2.1) (place ·.1) (centred ·.2.2))]
  --> ⊢ (fourVector h fun y => exactSource h fun x => againstKernel (mirror ((Brake.convolution (heat 1)) (entry 2 (x, y).2.1 (x, y).1.2.1))) … (place (x, y).1) (centred (x, y).2.2)).re = …
  simp only [fun α B => once.exactSource_againstKernel B h fun β => mirror (heat 1 ⋆ entry 2 α β),
    restored, funext (twice _), symm, H.mirror_entry _ _ zero_le_two] at cross ⊢
  -- Now both sides are sums of the same integrals.
  --> cross : ∀ (α : Fin 4) (A B : Dipole), againstKernel (entry 0 α 0) (moved ⋯.weight realJoint) A B = againstKernel (entry 0 0 α) (fun B => moved ⋯.weight realJoint B) B A
  --> ⊢ (fourVector h fun y => fourVector h fun p => againstKernel (entry 0 y.1 p.1) (fun B => moved ⋯.weight realJoint B) (centred y.2) (centred p.2)).re = …
  have uniform : IsUniform (moved dataMove.isSymbol.weight realJoint) :=
    funext₂ twice ▸ once.conjugateBy
  generalize moved _ _ = Γ at *
  --> Γ : Dipole → Dipole → ℂ
  --> twice : ∀ (A B : Dipole), conjugateBy ⋯.weight (fun B => conjugateBy ⋯.weight (fun x => realJoint x B) A) B = Γ A B
  --> symm : (fun A B => Γ B A) = Γ
  --> cross : ∀ (α : Fin 4) (A B : Dipole), againstKernel (entry 0 α 0) Γ A B = againstKernel (entry 0 0 α) (fun B => Γ B) B A
  --> uniform : IsUniform Γ
  --> ⊢ (fourVector h fun y => fourVector h fun p => againstKernel (entry 0 y.1 p.1) (fun B => Γ B) (centred y.2) (centred p.2)).re = Form.value (fun x => row (↑x) 0) (pairIntegral Γ) h
  have pairs (c s s' k) :
      pairIntegral Γ c s s' k = inner ℝ c (againstKernel k Γ (centred (-s)) (centred s')) := by
    rw [againstKernel, ← integral_inner
      ((uniform.isBdd.comp fun r => ((r, r) + centred (-s), centred s')).integrable_mul
        (isSchwartz_kernel k).integrable)]
    --> ⊢ pairIntegral Γ c s s' k = ∫ (x : Space), inner ℝ c (↑(k x) * Γ ((x, x) + centred (-s), centred s').1 ((x, x) + centred (-s), centred s').2)
    simp only [pairIntegral, ← Complex.real_smul, inner_smul_right, mul_comm (k _)]
  have linear (c : ℝ) (k A B) : againstKernel (c • k) Γ A B = c * againstKernel k Γ A B ∧
      againstKernel (-k) Γ A B = -againstKernel k Γ A B := by
    simp [againstKernel, mul_assoc, integral_const_mul, integral_neg]
  simp only [fourVector, Form.value, pairs, fun a : Fin 3 => cross a.succ]
  simp only [entry, carrierDeriv, Fin.cases_zero, Fin.cases_succ]
  simp [(H.isRadial_row _ zero_le_two).even, linear, (linear 0 ..).2, centralDiff,
    Fin.sum_univ_three, -Complex.ofReal_inv]
  field

end TermChecks

end Jellium.Sharp.Brake

end

end Jellium.Upper.Sharp.Brake.Link

section Jellium.Upper.Sharp.Brake.Rule

/-!
# The fine rule and the stencil, for the brake's form

We replace the integral over the lengths of the dipoles by the fine rule, and the derivative at the
length 0 by a stencil. The potential of a probe is entire in the other dipole, so both converge
exponentially.

But we can continue only one dipole at a time to complex lengths. So we bound a change of the energy
by that of the potential, times the *mass* of the other source, which is the integral of its
modulus. The mass of the exact source diverges as its step tends to zero. So we approach it by a
chain of finer and finer stencils, whose errors fall faster than their masses grow.

## Main statement

* `RuleChecks.exists_dist_le`: the energy changes by at most `brake_length_error`, plus a multiple
  of the step.
-/

open MeasureTheory Real Finset Numerics Jellium.Math Jellium.Kick Jellium.Growth
open Jellium.Brake (axis centralDiff)
open Complex (I)
open scoped Shortcuts

noncomputable section

namespace Jellium.Sharp.Brake

/-- The assertions of `Rules.py`, and those that it imports. -/
structure RuleChecks : Prop extends MassChecks where
  lengths : LengthChecks
  length_pos : ∀ a < shell_count, 0 < shell_length a ∧ 0 < shell_volume a
  stencil : brake_nodes ≤ shell_count ∧ 0 < brake_strip ∧ 0 < brake_moment
  routes : brake_route 0 < length_even_routes ∧ brake_route 1 < length_even_routes ∧
    length_span (brake_route 1) 0 = 0 ∧ length_far < length_stretch (brake_route 1) 0 ∧
    brake_strip ≤ length_height (brake_route 1) 0
  worst : ∀ i < length_far + 1,
    length_bell_mean (brake_route 1) 0 (length_class i) brake_volume ≤ brake_worst
  miss : ∀ i < length_far + 1, brake_class_error (length_class i) ≤ brake_miss

/-- The potential of the probe `y`, at the carrier `u` of a complex dipole `x`. -/
def pairField (y : Probe) (x : ComplexPoint) (u : Carrier) : ℂ :=
  ∫ r, entry 2 u.1 y.component (u.2 - r) * joint (evenEnds x) (ofDipole ((r, r) + place y))

/-- The stencil and the fine rule together, with the step `h` for the currents. -/
def fineSource (h : ℝ) (f : Probe → ℂ) : ℂ := stencilled 1 f + fineDipoles h f

/-- The length of a dipole in quarters, up to the last. -/
def quarterOf (x : Space) : ℕ := min (layerOf (1 / 4) x) length_far

theorem quarterOf_lt (x : Space) : quarterOf x < length_far + 1 := by simp [quarterOf]

variable {h c M : ℝ} {ρ k a : ℕ} {z : ℂ} {f : Probe → ℂ} (y : Probe)

theorem pairPotential_eq (x : Space) (u : Carrier) :
    pairPotential ((x, u), y) = pairField y (ofSpace x) u := by
  rw [pairPotential, againstKernel, ← integral_sub_left_eq_self _ volume u.2, pairField,
    evenEnds_ofSpace]
  --> ⊢ ∫ (x_1 : Space), ↑((entry 2 ((x, u), y).1.component ((x, u), y).2.component) (u.2 - x_1)) * realJoint ((u.2 - x_1, u.2 - x_1) + place ((x, u), y).1) (place ((x, u), y).2) = ∫ (r : Space), ↑((entry 2 u.1 y.component) (u.2 - r)) * joint (ofDipole (centred x)) (ofDipole ((r, r) + place y))
  congr! 3 with r
  --> r : Space  ⊢ realJoint ((u.2 - r, u.2 - r) + place ((x, u), y).1) (place ((x, u), y).2) = …
  rw [← isUniform_realJoint.translate r, place, ← add_assoc, ← add_assoc]
  --> ⊢ realJoint ((r, r) + (u.2 - r, u.2 - r) + (-((x, u), y).1.offset, -((x, u), y).1.offset) + centred ((x, u), y).1.1) ((r, r) + place ((x, u), y).2) = …
  simp [Prod.mk_zero_zero, realJoint]

@[fun_prop] theorem measurable_pairField (x : ComplexPoint) : Measurable (pairField y x) :=
  measurable_from_prod_countable_right fun _ => (StronglyMeasurable.integral_prod_right
    (Continuous.stronglyMeasurable (by dsimp only [ofDipole]; fun_prop))).measurable

/-- The moduli of the coordinates of a unit vector add up to at most `√3 ≤ 1.75`. -/
theorem norm_outward_le (n : Dir) {g : Fin 3 → ℂ} (le : ∀ b, ‖g b‖ ≤ M) :
    ‖∑ b, (3 * n.1 b : ℝ) * g b‖ ≤ 5.25 * M := by
  have sum := (sum_norm_le_sqrt (ofSpace n)).trans
    ((sqrt_le_left (y := 1.75) (by norm_num)).2 (by norm_num))
  --> sum : ∑ a, ‖ofSpace (↑n) a‖ ≤ 1.75
  grw [norm_sum_le_of_le _ fun b _ => norm_mul_le_of_le le_rfl (le b), ← sum_mul]
  --> ⊢ (∑ i, ‖↑(3 * (↑n).ofLp i)‖) * M ≤ 5.25 * M
  exact mul_le_mul_of_nonneg_right (by simp [ofSpace, ← mul_sum] at sum ⊢; /-> sum : ∑ a, |(↑n).ofLp a| ≤ 1.75  ⊢ 3 * ∑ i, |(↑n).ofLp i| ≤ 5.25 -/ linarith)
    ((norm_nonneg _).trans (le 0))

/-- The second moments of a random direction. -/
theorem mean_coordinates (a b : Fin 3) :
    ∫ n, (3 * n.1 b : ℝ) * (n.1 a : ℂ) ∂𝕊 = if a = b then 1 else 0 := by
  have square (v : Space) : ∫ n, (inner ℝ v n.1 : ℂ) ^ 2 ∂𝕊 = (‖v‖ ^ 2 : ℝ) / 3 := by
    obtain ⟨ω, e⟩ := exists_dir v
    --> ω : Dir;  e : ‖v‖ • ↑ω = v
    conv_lhs => rw [← e]
    --> ⊢ ∫ (n : Dir), ↑(inner ℝ (‖v‖ • ↑ω) ↑n) ^ 2 ∂𝕊 = ↑(‖v‖ ^ 2) / 3
    simp only [real_inner_smul_left, Complex.ofReal_mul, mul_pow, integral_const_mul,
      integral_dir_inner (f := (· ^ 2)) (by fun_prop), integral_height]
    --> ⊢ ↑‖v‖ ^ 2 * ((∫ (c : ℝ) in -1..1, ↑c ^ 2) / 2) = ↑(‖v‖ ^ 2) / 3
    simp only [← Complex.ofReal_pow, intervalIntegral.integral_ofReal, integral_pow]
    --> ⊢ ↑(‖v‖ ^ 2) * (↑((1 ^ (2 + 1) - (-1) ^ (2 + 1)) / (↑2 + 1)) / 2) = ↑(‖v‖ ^ 2) / 3
    push_cast; /-> ⊢ ↑‖v‖ ^ 2 * ((1 ^ 3 - (-1) ^ 3) / (2 + 1) / 2) = ↑‖v‖ ^ 2 / 3 -/ ring
  -- Polarise the mean square of one component.
  have key := congrArg₂ (3 / 4 * · - 3 / 4 * ·) (square (axis a + axis b))
    (square (axis a - axis b))
  --> key : 3 / 4 * ∫ (n : Dir), ↑(inner ℝ (axis a + axis b) ↑n) ^ 2 ∂𝕊 - 3 / 4 * ∫ (n : Dir), ↑(inner ℝ (axis a - axis b) ↑n) ^ 2 ∂𝕊 = 3 / 4 * (↑(‖axis a + axis b‖ ^ 2) / 3) - 3 / 4 * (↑(‖axis a - axis b‖ ^ 2) / 3)
  rw [← mul_sub, ← integral_sub integrable_dir integrable_dir, ← integral_const_mul,
    norm_add_sq_real, norm_sub_sq_real] at key
  --> key : ∫ (a_1 : Dir), 3 / 4 * (↑(inner ℝ (axis a + axis b) ↑a_1) ^ 2 - ↑(inner ℝ (axis a - axis b) ↑a_1) ^ 2) ∂𝕊 = 3 / 4 * (↑(‖axis a‖ ^ 2 + 2 * inner ℝ (axis a) (axis b) + ‖axis b‖ ^ 2) / 3) - 3 / 4 * (↑(‖axis a‖ ^ 2 - 2 * inner ℝ (axis a) (axis b) + ‖axis b‖ ^ 2) / 3)
  simp only [inner_add_left, inner_sub_left, EuclideanSpace.inner_single_left] at key
  --> key : ∫ (a_1 : Dir), 3 / 4 * (↑((starRingEnd ℝ) 1 * (↑a_1).ofLp a + (starRingEnd ℝ) 1 * (↑a_1).ofLp b) ^ 2 - ↑((starRingEnd ℝ) 1 * (↑a_1).ofLp a - (starRingEnd ℝ) 1 * (↑a_1).ofLp b) ^ 2) ∂𝕊 = 3 / 4 * (↑(‖axis a‖ ^ 2 + 2 * ((starRingEnd ℝ) 1 * (axis b).ofLp a) + ‖axis b‖ ^ 2) / 3) - 3 / 4 * (↑(‖axis a‖ ^ 2 - 2 * ((starRingEnd ℝ) 1 * (axis b).ofLp a) + ‖axis b‖ ^ 2) / 3)
  convert key using 1
  --> ⊢ … = ∫ (a_1 : Dir), 3 / 4 * (↑((starRingEnd ℝ) 1 * (↑a_1).ofLp a + (starRingEnd ℝ) 1 * (↑a_1).ofLp b) ^ 2 - ↑((starRingEnd ℝ) 1 * (↑a_1).ofLp a - (starRingEnd ℝ) 1 * (↑a_1).ofLp b) ^ 2) ∂𝕊
  · congr! 2; simp; /-> x✝ : Dir  ⊢ 3 * ↑((↑x✝).ofLp b) * ↑((↑x✝).ofLp a) = 3 / 4 * ((↑((↑x✝).ofLp a) + ↑((↑x✝).ofLp b)) ^ 2 - (↑((↑x✝).ofLp a) - ↑((↑x✝).ofLp b)) ^ 2) -/ ring
  --> ⊢ (if a = b then 1 else 0) = 3 / 4 * (↑(‖axis a‖ ^ 2 + 2 * ((starRingEnd ℝ) 1 * (axis b).ofLp a) + ‖axis b‖ ^ 2) / 3) - 3 / 4 * (↑(‖axis a‖ ^ 2 - 2 * ((starRingEnd ℝ) 1 * (axis b).ofLp a) + ‖axis b‖ ^ 2) / 3)
  · split_ifs with h <;> norm_num [h]

/-- The divergence of a field is the derivative of its outward mean. -/
theorem hasDerivAt_outward {G : Fin 3 → ComplexPoint → ℂ} (hG : ∀ b, Differentiable ℂ (G b)) :
    HasDerivAt (fun z : ℂ => ∫ n, ∑ b, (3 * n.1 b : ℝ) * G b (z • ofSpace n) ∂𝕊)
      (∑ b, fderiv ℂ (G b) 0 (ofSpace (axis b))) 0 := by
  have := (hG · |>.continuous)
  -- This is exact for a linear field, and the rest is small in all directions at once.
  --> this : ∀ (x : Fin 3), Continuous (G x)
  have linear (L : ComplexPoint →L[ℂ] ℂ) (b) :
      L (ofSpace (axis b)) = ∫ n, (3 * n.1 b : ℝ) * L (ofSpace n) ∂𝕊 := by
    have e (n : Dir) : ofSpace n = ∑ a, (n.1 a : ℂ) • ofSpace (axis a) := by
      ext; /-> ⊢ ofSpace (↑n) x✝ = (∑ a, ↑((↑n).ofLp a) • ofSpace (axis a)) x✝ -/ simp [ofSpace, apply_ite]
    simp only [e, map_sum, map_smul, smul_eq_mul, mul_sum, ← mul_assoc]
    --> ⊢ L (ofSpace (axis b)) = ∫ (n : Dir), ∑ x, ↑(3 * (↑n).ofLp b) * ↑((↑n).ofLp x) * L (ofSpace (axis x)) ∂𝕊
    rw [integral_finsetSum _ fun _ _ => integrable_dir]
    --> ⊢ L (ofSpace (axis b)) = ∑ i, ∫ (a : Dir), ↑(3 * (↑a).ofLp b) * ↑((↑a).ofLp i) * L (ofSpace (axis i)) ∂𝕊
    simp [integral_mul_const, mean_coordinates, -Complex.ofReal_mul]
  refine .of_isLittleO (.of_bound fun ε pos => ?_)
  --> ε : ℝ;  pos : 0 < ε
  --> ⊢ ∀ᶠ (x : ℂ) in nhds 0, ‖∫ (n : Dir), ∑ b, ↑(3 * (↑n).ofLp b) * G b (x • ofSpace ↑n) ∂𝕊 - ∫ (n : Dir), ∑ b, ↑(3 * (↑n).ofLp b) * G b (0 • ofSpace ↑n) ∂𝕊 - (x - 0) • ∑ b, …‖ ≤ ε * ‖x - 0‖
  obtain ⟨δ, hδ, near⟩ := Metric.eventually_nhds_iff.1 (Filter.eventually_all.2 fun b =>
    (hG b 0).hasFDerivAt.isLittleO.bound (c := ε / 5.25) (by positivity))
  --> δ : ℝ;  hδ : δ > 0
  --> near : ∀ ⦃y : ComplexPoint⦄, dist y 0 < δ → ∀ (i : Fin 3), ‖G i y - G i 0 - (fderiv ℂ (G i) 0) (y - 0)‖ ≤ ε / 5.25 * ‖y - 0‖
  filter_upwards [Metric.ball_mem_nhds 0 hδ] with z hz
  --> z : ℂ;  hz : z ∈ Metric.ball 0 δ
  --> ⊢ ‖∫ (n : Dir), ∑ b, ↑(3 * (↑n).ofLp b) * G b (z • ofSpace ↑n) ∂𝕊 - … - (z - 0) • …‖ ≤ ε * ‖z - 0‖
  simp only [linear]
  --> ⊢ ‖… - (z - 0) • ∑ x, ∫ (n : Dir), ↑(3 * (↑n).ofLp x) * (fderiv ℂ (G x) 0) (ofSpace ↑n) ∂𝕊‖ ≤ ε * ‖z - 0‖
  rw [← integral_finsetSum _ fun _ _ => integrable_dir, smul_eq_mul, ← integral_const_mul,
    ← integral_sub integrable_dir integrable_dir, ← integral_sub integrable_dir integrable_dir]
  --> ⊢ ‖∫ (a : Dir), ∑ b, ↑(3 * (↑a).ofLp b) * G b (z • ofSpace ↑a) - ∑ b, ↑(3 * (↑a).ofLp b) * G b (0 • ofSpace ↑a) - (z - 0) * ∑ i, ↑(3 * (↑a).ofLp i) * (fderiv ℂ (G i) 0) (ofSpace ↑a) ∂𝕊‖ ≤ ε * ‖z - 0‖
  refine Dipoles.norm_mean_le fun n => ?_
  --> n : Dir
  --> ⊢ ‖∑ b, ↑(3 * (↑n).ofLp b) * G b (z • ofSpace ↑n) - ∑ b, ↑(3 * (↑n).ofLp b) * G b (0 • ofSpace ↑n) - (z - 0) * ∑ i, ↑(3 * (↑n).ofLp i) * (fderiv ℂ (G i) 0) (ofSpace ↑n)‖ ≤ ε * ‖z - 0‖
  have short : ‖z • ofSpace n - 0‖ ≤ ‖z - 0‖ := by
    rw [sub_zero, sub_zero, norm_smul]
    --> ⊢ ‖z‖ * ‖ofSpace ↑n‖ ≤ ‖z‖
    exact mul_le_of_le_one_right (norm_nonneg _)
      ((pi_norm_le_iff_of_nonempty _).2 fun b => by simpa [ofSpace] using PiLp.norm_apply_le n.1 b)
  refine le_of_eq_of_le (congrArg _ ?_) ((norm_outward_le n
    (near ((dist_eq_norm ..).trans_lt (short.trans_lt (mem_ball_iff_norm.1 hz))))).trans
    (by grw [short]; /-> ⊢ 5.25 * (ε / 5.25 * ‖z - 0‖) ≤ ε * ‖z - 0‖ -/ exact le_of_eq (by ring)))
  --> ⊢ … = ∑ b, ↑(3 * (↑n).ofLp b) * (G b (z • ofSpace ↑n) - G b 0 - (fderiv ℂ (G b) 0) (z • ofSpace ↑n - 0))
  simp only [Fin.sum_univ_three, sub_zero, zero_smul, map_smul, smul_eq_mul]
  ring

namespace RuleChecks

variable (H : RuleChecks)
include H

theorem total_nonneg : 0 ≤ brake_total :=
  (mul_nonneg (norm_nonneg _) H.volume_nonneg).trans ((H.spreads_entry 0 0 0).top 0)

/-- A crude bound on the potential, which is uniform in the probe and the carrier. -/
theorem exists_pairField_le :
    ∃ C : ComplexPoint → ℝ, Continuous C ∧ ∀ y x u, ‖pairField y x u‖ ≤ C x :=
  have ⟨_, hC, le⟩ := exists_norm_joint_le
  ⟨_, (hC.comp differentiable_sharedEnds.continuous).const_mul _,
    fun _ _ _ => (H.spreads_entry ..).total.norm_integral_mul_le fun _ => le ..⟩

/-- With the haze, the potential is entire in the dipole and in the place of its carrier. -/
theorem differentiable_pairField (α : Fin 4) :
    Differentiable ℂ fun p : ComplexPoint × ComplexPoint =>
      blurred (fun t => pairField y p.1 (α, t)) p.2 := by
  obtain ⟨⟨_, hC, le⟩, _, hD, size⟩ := And.intro H.exists_pairField_le exists_norm_joint_le
  --> w✝¹ : ComplexPoint → ℝ;  hC : Continuous w✝¹
  --> le : ∀ (y : Probe) (x : ComplexPoint) (u : Carrier), ‖pairField y x u‖ ≤ w✝¹ x;  w✝ : ComplexEnds → ℝ
  --> hD : Continuous w✝;  size : ∀ (A : ComplexEnds) (B : Space × Space), ‖joint A (ofDipole B)‖ ≤ w✝ A
  have ⟨_, kernel⟩ :=
    And.intro differentiable_joint (Brake.isSchwartz_kernel (entry 2 α y.component))
  --> left✝ : Differentiable ℂ fun p => joint p.1 p.2
  --> kernel : IsSchwartz fun x => ↑((entry 2 α y.component) x)
  exact differentiable_blurred (Φ := fun x t => pairField y x (α, t)) (by fun_prop)
    (fun u => IsEntireField.differentiable_integral <| (IsEntireField.const
      (by fun_prop) (kernel.integrable.comp_sub_left u) fun _ => kernel.bounded.choose_spec _).of_le
      (fun _ => Continuous.measurable (by unfold ofDipole; fun_prop)) (by fun_prop)
      (hD.comp differentiable_sharedEnds.continuous) fun _ _ => norm_mul_le_of_le le_rfl (size ..))
    hC fun _ _ => le ..

/-- The potential of a probe, for a complex length on leg `k` of route `ρ`, in the mean over the
axes. -/
theorem pairField_on_leg (hρ : ρ < length_even_routes) (on : OnLeg ρ k z) :
    ∃ m, AxisMeanLe m
        (brake_total * length_bell_mean ρ k (length_class (quarterOf y.1)) brake_volume) ∧
      ∀ (n : Dir) u, ‖pairField y (z • ofSpace n) u‖ ≤ m n := by
  obtain ⟨hj, least, most⟩ := H.lengths.classes.2.2 _ (quarterOf_lt y.1)
  --> hj : 0 < length_class (quarterOf y.1)
  --> least : length_least (length_class (quarterOf y.1)) ≤ quarterOf y.1
  --> most : quarterOf y.1 < length_most (length_class (quarterOf y.1))
  obtain ⟨share, same⟩ := H.lengths.even.2 ρ hρ
  --> share : length_share ρ = 0.5;  same : ∀ k < length_legs + 1, length_lift ρ k 0 = length_lift ρ k 1
  have size := H.lengths.hasLegSize (B := place y) ⟨?_, (absurd · hj.ne')⟩
    (hρ.trans_le H.lengths.even.1) on
  · simp only [share.trans (by norm_num : _ = (2⁻¹ : ℝ)), re_sharedEnds] at size
    obtain ⟨m, mean, le⟩ := feels_of_size H.lengths.classes.1 hρ (same k on.lt)
      (on.re_mem.1.trans (abs_neg _).ge) (size · |>.1) False brake_volume
    --> m : Dir → ℝ;  mean : AxisMeanLe m (length_bell_mean ρ k (length_class (quarterOf y.1)) brake_volume)
    --> le : ∀ (n : Dir) (K : Space → ℂ) (a : ℝ), Continuous K → Spreads (fun x => ‖K x‖) a brake_volume → (False → ∫ (r : Space), K r = 0) → ‖∫ (r : Space), K r * (fun n r => joint (sharedEnds 2⁻¹ (z • ofSpace ↑n)) (ofDipole ((r, r) + place y))) n r‖ ≤ a * m n
    exact ⟨_, mean.const_mul H.total_nonneg,
      fun n u => le n _ _ (by fun_prop) (H.spreads_entry ..) nofun⟩
  --> ⊢ InQuarters (length_least (length_class (quarterOf y.1))) (length_most (length_class (quarterOf y.1))) (dist (place y).1 (place y).2)
  rw [dist_eq_norm, show (place y).1 - _ = y.1 by dsimp [place, centred]; /-> ⊢ -y.2.2 + 2⁻¹ • y.1 - (-y.2.2 + -(2⁻¹ • y.1)) = y.1 -/ module]
  --> ⊢ InQuarters (length_least (length_class (quarterOf y.1))) (length_most (length_class (quarterOf y.1))) ‖y.1‖
  exact ⟨by linarith [(le_layerOf (by simp)).1 (le_min_iff.1 least).1], fun far =>
    le_of_not_ge fun long => most.not_ge (le_min ((le_layerOf (by simp)).2 (by linarith)) far)⟩

/-- **The fine rule gives nearly the potential of all the dipoles.** -/
theorem norm_integral_sub_fine (hh : h ∈ Set.Ioc 0 0.01) :
    letI f (x) := pairPotential (x, y)
    ‖(∫ x, oneDipole h f x) - fineDipoles h f‖ ≤ brake_miss := by
  have ⟨hρ, _⟩ := And.intro (H.routes.1.trans_le H.lengths.even.1) H.scale_pos
  --> hρ : brake_route 0 < length_routes;  right✝ : 0 < brake_scale
  have entire : Differentiable ℂ fun x => onDipole h x (pairField y x) := by
    obtain ⟨⟨c, p, e⟩, C, hC, le⟩ := And.intro (exists_fourVector h) H.exists_pairField_le
    --> c : Option (Fin 3 × Bool) → ℂ;  p : Option (Fin 3 × Bool) → Carrier
    --> e : fourVector h = fun G => ∑ i, c i * G (p i);  C : ComplexPoint → ℝ;  hC : Continuous C
    --> le : ∀ (y : Probe) (x : ComplexPoint) (u : Carrier), ‖pairField y x u‖ ≤ C x
    simp only [onDipole, e]
    --> ⊢ Differentiable ℂ fun x => ∑ x_1, c x_1 * onCharge 1 (x - ofSpace (p x_1).2) (blurred fun t => pairField y x ((p x_1).1, t))
    exact .fun_sum fun i _ => .const_mul
      ((H.differentiable_onCharge (φ := fun x => blurred fun t => pairField y x.2 ((p i).1, t)) 1
        ((H.differentiable_pairField y _).comp (f := fun p : (_ × _) × _ => (p.1.2, p.2))
          (by fun_prop))
        hC.snd' fun _ => norm_blurred_ofSpace_le fun _ => le ..).comp
        (f := fun x => (x - ofSpace (p i).2, x)) (by fun_prop)) _
  -- On a leg, the integrand is at most the mass of the dipole times the potential of the probe.
  have bound {k z} (on : OnLeg (brake_route 0) k z) {w} (pos : 0 ≤ w)
      (le : ∀ (n : Dir) {φ M},
        Measurable φ → (∀ u, ‖φ u‖ ≤ M) → ‖onDipole h (z • ofSpace n) φ‖ ≤ w * M) :
      ‖axisMean (fun x => onDipole h x (pairField y x)) z‖ ≤
        w * |brake_total *
          length_bell_mean (brake_route 0) k (length_class (quarterOf y.1)) brake_volume| :=
    have ⟨_, mean, size⟩ := H.pairField_on_leg y H.routes.1 on
    ((mean.mono (le_abs_self _)).const_mul pos).norm_le
      fun n => le n (measurable_pairField ..) (size n)
  have := entire.continuous
  --> this : Continuous fun x => onDipole h x (pairField y x)
  refine le_of_eq_of_le ?_ ((H.lengths.ruleErrorLe hρ (T := dipoleTaper)
    (F := axisMean fun x => onDipole h x (pairField y x))
    (Grid.differentiable_mean (fun _ => entire.comp (by fun_prop)) (this.comp (by fun_prop)))
    (axisMean_neg _) (fun k hk z box =>
      bound (H.lengths.chargeModulus_le (part := 0) hρ hk box).1 (abs_nonneg (brake_leg _ k)) ?_)
    (abs_nonneg _) fun d hd =>
      bound (k := length_legs) ?_ (Taper.eval_nonneg _) fun n _ _ hm le => ?_).le.trans
    (H.miss _ (quarterOf_lt _)))
  --> ⊢ … = ‖(∫ (d : ℝ) in Set.Ioi 0, ↑(4 * π * d ^ 2) * axisMean (fun x => onDipole h x (pairField y x)) ↑d) - ∑ a ∈ range fine_count, ↑(fine_volume a) * axisMean (fun x => onDipole h x (pairField y x)) ↑(fine_length a)‖
  · rw [(integral_polar (bare_add_integral h (isBdd_pairPotential.comp (·, y))).1).2,
      ← integral_smul]
    --> ⊢ ‖(∫ (a : ℝ) in Set.Ioi 0, (4 * π) • a ^ 2 • ∫ (n : Dir), oneDipole h (fun y_1 => pairPotential (y_1, y)) (a • ↑n) ∂𝕊) - …‖ = …
    simp only [fineDipoles, oneDipole, pairPotential_eq, axisMean, ofSpace_smul, Complex.real_smul,
      Complex.ofReal_mul, mul_assoc]
  --> k : ℕ;  hk : k < length_legs;  z : ℂ;  box : InLegBox (brake_route 0) k z
  --> ⊢ ∀ (n : Dir) {φ : Carrier → ℂ} {M : ℝ}, Measurable φ → (∀ (u : Carrier), ‖φ u‖ ≤ M) → ‖onDipole h (z • ofSpace ↑n) φ‖ ≤ |brake_leg (brake_route 0) k| * M
  · -- The table has that mass for each leg.
    intro n φ M hm le
    --> n : Dir;  φ : Carrier → ℂ;  M : ℝ;  hm : Measurable φ;  le : ∀ (u : Carrier), ‖φ u‖ ≤ M
    obtain ⟨_, ⟨span, -⟩, high⟩ := (H.lengths.chargeModulus_le (part := 0) hρ hk box).1
    --> lt✝ : k < length_legs + 1;  high : |z.im| ≤ length_height (brake_route 0) k
    --> span : ↑(length_span (brake_route 0) k) / 4 ≤ |z.re|
    obtain ⟨-, lifted, -, row, far, -⟩ := H.lengths.legs _ hρ k ‹_›
    --> lifted : length_lift (brake_route 0) k 1 < strip_heights ∧ (1 - length_share (brake_route 0)) * length_height (brake_route 0) k ≤ strip_height (length_lift (brake_route 0) k 1)
    --> row : length_leg_row (brake_route 0) k < length_rows ∧ length_height (brake_route 0) k ≤ ↑(length_leg_row (brake_route 0) k) / 16
    --> far : length_span (brake_route 0) k ≤ length_far
    have tip {δ : ℝ} (hδ : |δ| ≤ 0.01) (ζ : ℂ) (re : ζ.re = z.re) (im : |ζ.im| = |z.im|) :=
      have low : ‖(ζ • ofSpace n).im‖ ≤ _ := row.2.trans' (by simpa [Dir.norm_smul, im])
      add_le_add (mul_le_mul_of_nonneg_left
          (H.norm_kernel_le row.1 low (span.trans (re ▸ (length_smul_dir ζ n).2.ge)))
          (by unfold brake_lead; positivity : 0 ≤ brake_lead))
        (mul_le_mul_of_nonneg_left (H.steepness_le row.1 low hδ
            (by rw [ComplexPoint.re_smul_ofSpace, Dir.norm_smul, re]; /-> δ : ℝ;  hδ : |δ| ≤ 1e-2;  ζ : ℂ;  re : ζ.re = z.re;  im : |ζ.im| = |z.im|;  low : ‖(ζ • ofSpace ↑n).im‖ ≤ ↑(length_leg_row (brake_route 0) k) / 16  ⊢ |z.re| ∈ Set.Icc (↑(?m.873 hδ ζ re im) / 4) (?m.874 hδ ζ re im) -/ exact ⟨span, box.re_le⟩))
          H.scale_pos.le)
    --> tip : ∀ {δ : ℝ}, |δ| ≤ 1e-2 → ∀ (ζ : ℂ), ζ.re = z.re → |ζ.im| = |z.im| → brake_lead * ‖dataMove.complexKernel (ζ • ofSpace ↑n)‖ + brake_scale * steepness δ (ζ • ofSpace ↑n) ≤ brake_lead * length_kernel (length_leg_row (brake_route 0) k) (length_span (brake_route 0) k) + brake_scale * brake_gradient (length_leg_row (brake_route 0) k) (length_span (brake_route 0) k) (length_box (brake_route 0) k 1)
    rw [(H.lengths.even.2 _ H.routes.1).1] at lifted
    --> lifted : … ∧ (1 - 0.5) * length_height (brake_route 0) k ≤ …
    refine (H.norm_onDipole_le hh hm le lifted.1 (by simp [Dir.norm_smul]; /-> ⊢ 2⁻¹ * |z.im| ≤ strip_height (length_lift (brake_route 0) k 1) -/ linarith)
      (by simpa [Dir.norm_smul] using box.im_le) fun δ hδ =>
        ⟨tip hδ z rfl rfl, by rw [star_smul, star_ofSpace]; exact tip hδ _ rfl (abs_neg _)⟩).trans
      (mul_le_mul_of_nonneg_right (le_trans (add_le_add ?_ le_rfl) (le_abs_self _))
        ((norm_nonneg _).trans (le 0)))
    --> ⊢ (flowTaper (length_lift (brake_route 0) k 1)).eval (1 / 4) (z • ofSpace ↑n).re ≤ brake_cloud (length_lift (brake_route 0) k 1) (length_span (brake_route 0) k)
    exact (Taper.eval_le _).trans ((brake_cloud_le _).1
      (le_min ((le_layerOf (by simp)).2
        (by rw [ComplexPoint.re_smul_ofSpace, Dir.norm_smul]; linarith)) far))
  --> d : ℝ;  hd : d ≥ fine_map ↑fine_count  ⊢ OnLeg (brake_route 0) length_legs ↑d
  · refine ⟨by simp, ⟨?_, (absurd · (H.lengths.stretch _ hρ).1.not_ge)⟩, by simp [length_height]⟩
    --> ⊢ ↑(length_span (brake_route 0) length_legs) / 4 ≤ |(↑d).re|
    obtain ⟨-, -, -, -, -, h | h⟩ := H.lengths.legs _ hρ _ length_legs.lt_succ_self
    --> hh : h✝ ∈ Set.Ioc 0 1e-2;  entire : Differentiable ℂ fun x => onDipole h✝ x (pairField y x)
    --> bound : ∀ {k : ℕ} {z : ℂ}, OnLeg (brake_route 0) k z → ∀ {w : ℝ}, 0 ≤ w → (∀ (n : Dir) {φ : Carrier → ℂ} {M : ℝ}, Measurable φ → (∀ (u : Carrier), ‖φ u‖ ≤ M) → ‖onDipole h✝ (z • ofSpace ↑n) φ‖ ≤ w * M) → ‖axisMean (fun x => onDipole h✝ x (pairField y x)) z‖ ≤ …
    --> this : Continuous fun x => onDipole h✝ x (pairField y x)
    --> h : length_span (brake_route 0) length_legs = 0
    exacts [by simp [h], h.trans (by simpa using hd.le.trans (le_abs_self d))]
  --> d : ℝ;  hd : d ≥ fine_map ↑fine_count;  n : Dir;  x✝¹ : Carrier → ℂ;  hm : Measurable x✝¹
  --> le : ∀ (u : Carrier), ‖x✝¹ u‖ ≤ x✝
  --> ⊢ ‖onDipole h (↑d • ofSpace ↑n) x✝¹‖ ≤ atLength dipoleTaper d * x✝
  · grw [← ofSpace_smul, H.norm_onDipole_ofSpace_le hh hm le, eval_eq_atLength]

/-- The nodes of the stencil lie in the unit disc, and are the images of the shortest shells. -/
theorem node (ha : a ∈ range brake_nodes) :
    brake_node a ∈ Set.Ico 0 1 ∧ fromDisc brake_strip (1 * brake_node a) = shell_length a := by
  obtain ⟨count, pos, -⟩ := H.stencil
  --> count : brake_nodes ≤ shell_count;  pos : 0 < brake_strip
  have := (H.length_pos a (by grind)).1
  --> this : 0 < shell_length a
  have e {x : ℝ} (hx : 0 < x) : (1 + (1 - 2 / (x + 1))) / (1 - (1 - 2 / (x + 1))) = x := by
    rw [sub_sub_cancel]; /-> ⊢ (1 + (1 - 2 / (x + 1))) / (2 / (x + 1)) = x -/ field
  refine ⟨⟨?_, sub_lt_self _ (by positivity)⟩,
    by rw [one_mul, fromDisc, brake_node, e (exp_pos _), log_exp]; /-> ⊢ 2 * brake_strip / π * (π * shell_length a / (2 * brake_strip)) = shell_length a -/ field⟩
  --> ⊢ 0 ≤ brake_node a
  grw [brake_node, ← one_le_exp (by positivity)]
  --> ⊢ 0 ≤ 1 - 2 / (1 + 1)
  norm_num

/-- **The stencils and the differences give nearly the same potential.** Its exact value is `L`, and
both errors are of second order. -/
theorem exists_derivative :
    ∃ C, ∀ y, ∃ L,
      letI f (x) := pairPotential (x, y)
      (∀ c ∈ Set.Ioc 0 1, ‖stencilled c f - L‖ ≤ brake_slip * c ^ 2) ∧
      ∀ h ∈ Set.Ioc 0 2⁻¹, ‖bare h f - L‖ ≤ C * h ^ 2 := by
  obtain ⟨⟨_, hC, le⟩, ⟨-, even, span, stretch, high⟩, -, pos, moment⟩ :=
    And.intro H.exists_pairField_le (And.intro H.routes H.stencil)
  --> w✝ : ComplexPoint → ℝ;  hC : Continuous w✝
  --> le : ∀ (y : Probe) (x : ComplexPoint) (u : Carrier), ‖pairField y x u‖ ≤ w✝ x
  --> even : brake_route 1 < length_even_routes;  span : length_span (brake_route 1) 0 = 0
  --> stretch : length_far < length_stretch (brake_route 1) 0
  --> high : brake_strip ≤ length_height (brake_route 1) 0;  pos : 0 < brake_strip
  --> moment : 0 < brake_moment
  choose M hM using fun b =>
    exists_le_of_norm_le (hC.comp (f := fun z : ℂ => z • ofSpace (axis b)) (by fun_prop)) 1
  --> M : Fin 3 → ℝ;  hM : ∀ (b : Fin 3) (x : ℂ), ‖x‖ ≤ 1 → (w✝ ∘ fun z => z • ofSpace (axis b)) x ≤ M b
  refine ⟨brake_scale * ∑ b, 4 / 3 * M b, fun y => ?_⟩
  --> y : Probe  ⊢ ∃ L, … ∧ ∀ h ∈ Set.Ioc 0 2⁻¹, … ≤ (brake_scale * ∑ b, 4 / 3 * M b) * h ^ 2
  let G (b : Fin 3) (x) := blurred (fun t => pairField y x (b.succ, t)) (ofSpace 0)
  have hG (b) : Differentiable ℂ (G b) :=
    (H.differentiable_pairField y _).comp (f := (·, ofSpace 0)) (by fun_prop)
  have scale {x u v : ℂ} {e} (le : ‖u - v‖ ≤ e) :
      ‖x - I * brake_scale * u - (x - I * brake_scale * v)‖ ≤ brake_scale * e := by
    rw [sub_sub_sub_cancel_left, norm_sub_rev, ← mul_sub]
    --> ⊢ ‖I * ↑brake_scale * (u - v)‖ ≤ brake_scale * e
    exact norm_mul_le_of_le (by simp [abs_of_pos H.scale_pos]) le
  -- Both tend to the true derivative. The stencil acts on an odd function, bounded in its strip.
  refine ⟨smoothed (fun x => pairPotential (x, y)) (0, 0, 0) -
      I * brake_scale * ∑ b, fderiv ℂ (G b) 0 (ofSpace (axis b)),
    fun c hc => ?_, fun h hh => ?_⟩
  --> c : ℝ;  hc : c ∈ Set.Ioc 0 1
  --> ⊢ ‖… - (smoothed (fun x => pairPotential (x, y)) (0, 0, 0) - I * ↑brake_scale * ∑ b, (fderiv ℂ (G b) 0) (ofSpace (axis b)))‖ ≤ brake_slip * c ^ 2
  · grw [brake_slip, ← le_abs_self, mul_assoc brake_scale, ← (hasDerivAt_outward hG).deriv]
    --> ⊢ ‖… - (… - I * ↑brake_scale * deriv (fun z => ∫ (n : Dir), ∑ b, ↑(3 * (↑n).ofLp b) * G b (z • ofSpace ↑n) ∂𝕊) 0)‖ ≤ brake_scale * (5.25 * (brake_total * brake_worst) * brake_stencil_error * c ^ 2)
    have := (hG · |>.continuous)
    --> this : ∀ (x : Fin 3), Continuous (G x)
    refine scale (le_of_eq_of_le ?_ (norm_stencil_sub_deriv_le (s := brake_stencil)
      (f := fun z : ℂ => ∫ n, ∑ b, (3 * n.1 b : ℝ) * G b (z • ofSpace n) ∂𝕊)
      (Grid.differentiable_mean (by fun_prop))
      (fun z => ?_) pos (fun z hz => ?_) (fun _ => (H.node · |>.1)) ?_ hc brake_powers))
    --> ⊢ ‖∑ a ∈ range brake_nodes, ↑(brake_stencil a / c) * outward (fun x => pairPotential (x, y)) (fromDisc brake_strip (c * brake_node a)) - …‖ = ‖∑ a ∈ range brake_nodes, ↑(brake_stencil a / c) * ∫ (n : Dir), ∑ b, ↑(3 * (↑n).ofLp b) * G b (↑(fromDisc brake_strip (c * brake_node a)) • ofSpace ↑n) ∂𝕊 - deriv (fun z => ∫ (n : Dir), ∑ b, ↑(3 * (↑n).ofLp b) * G b (z • ofSpace ↑n) ∂𝕊) 0‖
    · simp only [outward, smoothed, pairPotential_eq, ofSpace_smul, G]
    --> z : ℂ  ⊢ ∫ (n : Dir), ∑ b, ↑(3 * (↑n).ofLp b) * G b (-z • ofSpace ↑n) ∂𝕊 = -…
    · rw [← Grid.mean_dir_neg, ← integral_neg]
      --> ⊢ ∫ (n : Dir), ∑ b, ↑(3 * (↑(-n)).ofLp b) * G b (-z • ofSpace ↑(-n)) ∂𝕊 = ∫ (a : Dir), -∑ b, ↑(3 * (↑a).ofLp b) * G b (z • ofSpace ↑a) ∂𝕊
      simp [show ∀ x, ofSpace (-x) = -ofSpace x from fun _ => funext fun _ => Complex.ofReal_neg _]
    --> z : ℂ;  hz : |z.im| ≤ brake_strip
    --> ⊢ ‖∫ (n : Dir), ∑ b, ↑(3 * (↑n).ofLp b) * G b (z • ofSpace ↑n) ∂𝕊‖ ≤ 5.25 * (brake_total * brake_worst)
    · obtain ⟨m, mean, size⟩ := H.pairField_on_leg y (k := 0) even
        ⟨by simp, ⟨by simp [span], (absurd · stretch.not_ge)⟩, hz.trans high⟩
      --> m : Dir → ℝ
      --> mean : AxisMeanLe m (brake_total * length_bell_mean (brake_route 1) 0 (length_class (quarterOf y.1)) brake_volume)
      --> size : ∀ (n : Dir) (u : Carrier), ‖pairField y (z • ofSpace ↑n) u‖ ≤ m n
      exact ((mean.mono (mul_le_mul_of_nonneg_left (H.worst _ (quarterOf_lt _))
        H.total_nonneg)).const_mul (by norm_num)).norm_le
        fun n => norm_outward_le n fun _ => norm_blurred_ofSpace_le (fun _ => size ..) _
    --> ⊢ ∑ a ∈ range brake_nodes, brake_stencil a * brake_node a = π / (4 * brake_strip)
    · refine .trans ?_ (div_mul_cancel₀ _ moment.ne')
      --> ⊢ ∑ a ∈ range brake_nodes, brake_stencil a * brake_node a = π / (4 * brake_strip) / brake_moment * brake_moment
      exact (sum_congr rfl fun a ha => by
        --> a : ℕ;  ha : a ∈ range brake_nodes
        --> ⊢ brake_stencil a * brake_node a = π / (4 * brake_strip) / brake_moment * (brake_hint a * brake_node a)
        rw [brake_stencil, ite_eq_left (mem_range.1 ha), mul_assoc]).trans (mul_sum ..).symm
  -- For the difference, any bound on a disc will do.
  --> h : ℝ;  hh : h ∈ Set.Ioc 0 2⁻¹
  --> ⊢ ‖… - (smoothed (fun x => pairPotential (x, y)) (0, 0, 0) - I * ↑brake_scale * ∑ b, (fderiv ℂ (G b) 0) (ofSpace (axis b)))‖ ≤ …
  rw [mul_assoc brake_scale, sum_mul]
  --> ⊢ … ≤ brake_scale * ∑ i, 4 / 3 * M i * h ^ 2
  refine scale
    (le_of_eq_of_le (congrArg _ (sum_sub_distrib ..).symm) (norm_sum_le_of_le _ fun b _ => ?_))
  --> b : Fin 3;  x✝ : b ∈ univ
  --> ⊢ ‖(centralDiff h b fun s => (fun p => smoothed (fun x => pairPotential (x, y)) (p.2, p.1, 0)) (b.succ, s)) - …‖ ≤ 4 / 3 * M b * h ^ 2
  have key := norm_central_sub_le (g := fun z => G b (z • ofSpace (axis b))) (by fun_prop)
    (fun z hz =>
      (norm_blurred_ofSpace_le (fun _ => le ..) _).trans (hM b z (mem_ball_zero_iff.1 hz).le)) hh
  --> key : ‖(2 * h)⁻¹ • (G b (↑h • ofSpace (axis b)) - G b (-↑h • ofSpace (axis b))) - deriv (fun z => G b (z • ofSpace (axis b))) 0‖ ≤ 4 / 3 * M b * h ^ 2
  simpa only [centralDiff, smoothed, pairPotential_eq, ofSpace_smul, Complex.ofReal_neg,
    ← (hG b 0).lineDeriv_eq_fderiv, lineDeriv, zero_add] using key

/-- The mass of a stencil. -/
theorem norm_stencilled_le (hc : 0 < c) (le : ∀ p, ‖f p‖ ≤ M) :
    ‖stencilled c f‖ ≤ (1 + brake_stencil_mass / c) * M := by
  have size (p) : ‖smoothed f p‖ ≤ M := norm_blurred_ofSpace_le (fun _ => le _) _
  refine (norm_sub_le_of_le (size _) <| norm_mul_le_of_le le_rfl <| norm_sum_le_of_le _ fun _ _ =>
    norm_mul_le_of_le le_rfl <|
      Dipoles.norm_mean_le fun n => norm_outward_le n fun _ => size _).trans_eq ?_
  --> ⊢ M + ‖I * ↑brake_scale‖ * ∑ b ∈ range brake_nodes, ‖↑(brake_stencil b / c)‖ * (5.25 * M) = (1 + brake_stencil_mass / c) * M
  simp [brake_stencil_mass, abs_of_pos, hc, H.scale_pos, ← sum_mul, ← sum_div]
  --> ⊢ M + brake_scale * ((∑ i ∈ range brake_nodes, |brake_stencil i|) / c * (5.25 * M)) = (1 + brake_scale * ((∑ i ∈ range brake_nodes, |brake_stencil i|) * 5.25) / c) * M
  ring

variable (hh : h ∈ Set.Ioc 0 0.01)
include hh

/-- The masses of all the dipoles, and of those of the fine rule. -/
theorem norm_dipoles_le (hm : Measurable f) (le : ∀ p, ‖f p‖ ≤ M) :
    ‖∫ x, oneDipole h f x‖ ≤ |brake_beyond 0| * M ∧ ‖fineDipoles h f‖ ≤ brake_fine_mass * M := by
  have pos := (norm_nonneg _).trans (le 0)
  --> pos : 0 ≤ M
  have each (x) : ‖oneDipole h f x‖ ≤ _ :=
    (H.norm_onDipole_ofSpace_le hh (by fun_prop) (fun u => le (x, u)) x).trans_eq (mul_comm ..)
  --> each : ∀ (x : Space), ‖oneDipole h f x‖ ≤ M * dipoleTaper.eval (1 / 4) x
  rw [mul_comm, brake_fine_mass, sum_mul]
  --> ⊢ ‖∫ (x : Space), oneDipole h f x‖ ≤ M * |brake_beyond 0| ∧ ‖fineDipoles h f‖ ≤ ∑ i ∈ range fine_count, fine_volume i * brake_whole (min (fine_quarter i) length_far) * M
  refine ⟨?_, norm_sum_le_of_le _ fun a ha => ?_⟩
  --> ⊢ ‖∫ (x : Space), oneDipole h f x‖ ≤ M * |brake_beyond 0|
  · grw [norm_integral_le_integral_norm, ← le_abs_self]
    --> ⊢ ∫ (a : Space), ‖oneDipole h f a‖ ≤ M * brake_beyond 0
    exact (((dipoleTaper.integralLe (by simp)).const_mul pos).of_le each).integral_le
      fun _ => norm_nonneg _
  --> a : ℕ;  ha : a ∈ range fine_count
  --> ⊢ ‖↑(fine_volume a) * ∫ (n : Dir), oneDipole h f (fine_length a • ↑n) ∂𝕊‖ ≤ fine_volume a * brake_whole (min (fine_quarter a) length_far) * M
  obtain ⟨low, high, volume⟩ := H.lengths.quarters a (mem_range.1 ha)
  --> low : ↑(fine_quarter a) * (1 / 4) ≤ fine_length a
  --> high : fine_length a < (↑(fine_quarter a) + 1) * (1 / 4);  volume : 0 ≤ fine_volume a
  rw [mul_assoc, mul_comm _ M]
  --> ⊢ … ≤ fine_volume a * (M * …)
  refine norm_mul_le_of_le (Complex.norm_of_nonneg volume).le (Dipoles.norm_mean_le fun n => ?_)
  --> n : Dir  ⊢ ‖oneDipole h f (fine_length a • ↑n)‖ ≤ M * brake_whole (min (fine_quarter a) length_far)
  grw [each, Taper.eval_le, show layerOf (1 / 4) (fine_length a • n) = fine_quarter a by
    rw [le_antisymm_iff, layerOf_le (by simp), le_layerOf (by simp), Dir.norm_smul,
      abs_of_nonneg (low.trans' (by positivity))]
    --> ⊢ fine_length a < (↑(fine_quarter a) + 1) * (1 / 4) ∧ ↑(fine_quarter a) * (1 / 4) ≤ fine_length a
    exact ⟨high, low⟩]
  --> ⊢ M * dipoleTaper.value (min (fine_quarter a) dipoleTaper.last) ≤ …
  rfl

/-- What the energy changes by, when we replace the integral over the dipoles by the fine rule. -/
theorem dist_fineSource_le :
    dist (selfEnergy pairPotential fun f => stencilled 1 f + ∫ x, oneDipole h f x)
        (selfEnergy pairPotential (fineSource h)) ≤
      brake_miss * (2 + |brake_beyond 0| + brake_fine_mass + 2 * brake_stencil_mass) := by
  obtain ⟨hm, e⟩ := IsAverage.selfEnergy_sub isBdd_pairPotential H.pairPotential_comm
    ((isAverage_stencilled 1).add (isAverage_integral h))
    ((isAverage_stencilled 1).add (isAverage_fineDipoles h))
  --> hm : Measurable fun y => ((stencilled 1 fun x => pairPotential (x, y)) + ∫ (x : Space), oneDipole h (fun x => pairPotential (x, y)) x) - ((stencilled 1 fun x => pairPotential (x, y)) + fineDipoles h fun x => pairPotential (x, y))
  simp only [add_sub_add_left_eq_sub] at hm e
  --> hm : Measurable fun y => (∫ (x : Space), …) - …
  have le := (H.norm_integral_sub_fine · hh)
  --> le : ∀ (x : Probe), ‖(∫ (x_1 : Space), oneDipole h (fun x_2 => pairPotential (x_2, x)) x_1) - fineDipoles h fun x_1 => pairPotential (x_1, x)‖ ≤ brake_miss
  have ⟨stencil, all, fine⟩ :=
    And.intro (H.norm_stencilled_le one_pos le) (H.norm_dipoles_le hh hm le)
  --> stencil : ‖stencilled 1 fun p => (∫ (x : Space), oneDipole h (fun x => pairPotential (x, p)) x) - fineDipoles h fun x => pairPotential (x, p)‖ ≤ (1 + brake_stencil_mass / 1) * brake_miss
  --> all : ‖∫ (x : Space), oneDipole h (fun y => (∫ (x : Space), oneDipole h (fun x => pairPotential (x, y)) x) - fineDipoles h fun x => pairPotential (x, y)) x‖ ≤ |brake_beyond 0| * brake_miss
  --> fine : ‖fineDipoles h fun y => (∫ (x : Space), oneDipole h (fun x => pairPotential (x, y)) x) - fineDipoles h fun x => pairPotential (x, y)‖ ≤ brake_fine_mass * brake_miss
  unfold fineSource
  --> ⊢ dist … (selfEnergy pairPotential fun f => stencilled 1 f + fineDipoles h f) ≤ …
  grw [dist_eq_norm, e, norm_add_le, norm_add_le_of_le stencil all, norm_add_le_of_le stencil fine]
  --> ⊢ (1 + brake_stencil_mass / 1) * brake_miss + |brake_beyond 0| * brake_miss + ((1 + brake_stencil_mass / 1) * brake_miss + brake_fine_mass * brake_miss) ≤ …
  exact le_of_eq (by ring)

omit hh in
/-- **The stencil and the fine rule give nearly the exact energy.** -/
theorem exists_dist_le :
    ∃ C, ∀ k : ℕ,
      letI h : ℝ := 4⁻¹ ^ k
      h ≤ 0.01 →
      dist (selfEnergy pairPotential (exactSource h)) (selfEnergy pairPotential (fineSource h)) ≤
        brake_length_error +
          (2 * (1 + |brake_beyond 0|) * h + 3 * brake_scale + brake_stencil_mass) * C * h := by
  obtain ⟨⟨C, near⟩, scale⟩ := And.intro H.exists_derivative H.scale_pos
  --> scale : 0 < brake_scale;  C : ℝ
  --> near : ∀ (y : Probe), ∃ L, (∀ c ∈ Set.Ioc 0 1, ‖(stencilled c fun x => pairPotential (x, y)) - L‖ ≤ brake_slip * c ^ 2) ∧ ∀ h ∈ Set.Ioc 0 2⁻¹, ‖(bare h fun x => pairPotential (x, y)) - L‖ ≤ C * h ^ 2
  choose L stencil difference using near
  --> L : Probe → ℂ
  --> stencil : ∀ (y : Probe), ∀ c ∈ Set.Ioc 0 1, ‖(stencilled c fun x => pairPotential (x, y)) - L y‖ ≤ brake_slip * c ^ 2
  --> difference : ∀ (y : Probe), ∀ h ∈ Set.Ioc 0 2⁻¹, ‖(bare h fun x => pairPotential (x, y)) - L y‖ ≤ C * h ^ 2
  refine ⟨C + brake_slip, fun k small => ?_⟩
  --> k : ℕ;  small : 4⁻¹ ^ k ≤ 1e-2  ⊢ … ≤ brake_length_error + … * (C + brake_slip) * 4⁻¹ ^ k
  set h : ℝ := 4⁻¹ ^ k
  --> ⊢ dist (selfEnergy pairPotential (exactSource h)) (selfEnergy pairPotential (fineSource h)) ≤ brake_length_error + (2 * (1 + |brake_beyond 0|) * h + 3 * brake_scale + brake_stencil_mass) * (C + brake_slip) * h
  have pos : 0 < h := by positivity
  have both {S ε m} (mimics : IsNearSource pairPotential L S ε (1 + m)) :
      IsNearSource pairPotential (fun y => L y + ∫ x, oneDipole h (fun x => pairPotential (x, y)) x)
        (fun f => S f + ∫ x, oneDipole h f x) ε (1 + |brake_beyond 0| + m) := by
    refine ⟨mimics.average.add (isAverage_integral h), by simpa using mimics.near,
      fun {f M} hm le => ?_⟩
    --> f : Probe → ℂ;  M : ℝ;  hm : Measurable f;  le : ∀ (x : Probe), ‖f x‖ ≤ M
    --> ⊢ ‖S f + ∫ (x : Space), oneDipole h f x‖ ≤ (1 + |brake_beyond 0| + m) * M
    grw [norm_add_le, mimics.mass hm le, (H.norm_dipoles_le ⟨pos, small⟩ hm le).1]
    --> ⊢ (1 + m) * M + |brake_beyond 0| * M ≤ (1 + |brake_beyond 0| + m) * M
    exact le_of_eq (by ring)
  -- The error of a stencil falls like `c²`, while its mass grows only like `1 / c`.
  have chain (c hc) :=
    both ⟨isAverage_stencilled c, (stencil · c hc), fun _ => H.norm_stencilled_le hc.1⟩
  --> chain : ∀ c ∈ Set.Ioc 0 1, IsNearSource pairPotential (fun y => L y + ∫ (x : Space), oneDipole h (fun x => pairPotential (x, y)) x) (fun f => stencilled c f + ∫ (x : Space), oneDipole h f x) (brake_slip * c ^ 2) (1 + |brake_beyond 0| + brake_stencil_mass / c)
  have last := both (m := 3 * brake_scale / h)
    ⟨isAverage_bare h, (difference · h ⟨pos, by linarith⟩), fun {f M} _ le => by
      --> f : Probe → ℂ;  M : ℝ;  x✝ : Measurable f;  le : ∀ (x : Probe), ‖f x‖ ≤ M
      --> ⊢ ‖bare h f‖ ≤ (1 + 3 * brake_scale / h) * M
      have size (p) : ‖smoothed f p‖ ≤ M := norm_blurred_ofSpace_le (fun _ => le _) _
      simp only [bare, fourVector, centralDiff, ← smul_sum]
      --> ⊢ ‖smoothed f (0, 0, 0) - I * ↑brake_scale * (2 * h)⁻¹ • ∑ x, (smoothed f (h • axis x, x.succ, 0) - smoothed f (-h • axis x, x.succ, 0))‖ ≤ (1 + 3 * brake_scale / h) * M
      grw [norm_sub_le, size, norm_mul, norm_smul,
        norm_sum_le_of_le _ fun _ _ => norm_sub_le_of_le (size _) (size _)]
      --> ⊢ M + ‖I * ↑brake_scale‖ * (‖(2 * h)⁻¹‖ * ∑ b, (M + M)) ≤ (1 + 3 * brake_scale / h) * M
      simp [abs_of_pos, pos, scale]
      --> ⊢ M + brake_scale * (h⁻¹ * 2⁻¹ * (3 * M + 3 * M)) ≤ (1 + 3 * brake_scale / h) * M
      exact le_of_eq (by ring)⟩
  -- Go from the difference to the stencil of the same size, along the chain, and then to the fine
  -- rule.
  --> last : IsNearSource pairPotential (fun y => L y + ∫ (x : Space), oneDipole h (fun x => pairPotential (x, y)) x) (fun f => bare h f + ∫ (x : Space), oneDipole h f x) (C * h ^ 2) (1 + |brake_beyond 0| + 3 * brake_scale / h)
  exact (dist_triangle4 ..).trans <| (add_le_add_three
    (last.dist_le isBdd_pairPotential H.pairPotential_comm (chain h ⟨pos, by linarith⟩))
    (IsNearSource.dist_finer_le isBdd_pairPotential H.pairPotential_comm
      (by unfold brake_slip brake_stencil_mass; constructor <;> positivity) chain k)
    (H.dist_fineSource_le ⟨pos, small⟩)).trans_eq (by rw [brake_length_error]; field)

end RuleChecks

end Jellium.Sharp.Brake

end

end Jellium.Upper.Sharp.Brake.Rule

section Jellium.Upper.Sharp.Brake.Fourier

/-!
# The brake's form, by wave vectors

So far we have worked in space, where we can bound the sources at complex lengths. But the rest of
the proof uses their transforms. The interaction of two probes is a mixture of plane waves. On each
of these, the dipoles and the stencil give the transforms of their charges and currents. So the
energy is a finite sum over pairs of *sites*, and in that form the step may tend to zero.

## Main statements

* `RuleChecks.selfEnergy_fineSource` is this identity.
* `RuleChecks.frequently_value_le` bounds the value of the form by `siteEnergy 0`, for arbitrarily
  small steps.
-/

open MeasureTheory Filter Topology Real Finset Numerics
open Jellium.Math Jellium.Kick Jellium.Growth Jellium.Dipoles
open Jellium.Brake (symbol centralDiff axis)
open Complex (I)
open scoped Shortcuts ComplexConjugate RealInnerProductSpace

noncomputable section

namespace Jellium.Sharp.Brake

/-- One term of the source: the electron that hasn't moved, a node of the stencil, or the charge or
the current for a length of either rule. The lengths of the shells come before those of the fine
rule. -/
abbrev Site := Option (Fin shell_count ⊕ Fin thin_count × Fin 2)

namespace Site

/-- Whether a site is a charge (0) or a current (1). -/
@[simp] def kind : Site → ℕ
  | none => 0
  | some (.inl _) => 1
  | some (.inr s) => s.2

/-- The length of the dipoles of a site. -/
@[simp] def length : Site → ℝ
  | none => 0
  | some (.inl a) => shell_length a
  | some (.inr s) => thin_length s.1

/-- The weight of a site, if we use the fine rule. -/
@[simp] def mass : Site → ℝ
  | none => 1
  | some (.inl a) => brake_stencil a
  | some (.inr s) => if s.1 < shell_count then 0 else thin_volume s.1

/-- The transform of a site, by its axis and the wave vector. Currents have the step `h`. -/
@[simp] def charge (h : ℝ) : Site → Charge
  | none => fun _ _ => 1
  | some (.inl _) => nodeSource
  | some (.inr s) => fun n => stepSource h s.2 (thin_length s.1 • n)

variable (s : Site) (h : ℝ)

/-- The transform of a site is bounded, and continuous in all its arguments together. -/
theorem regular (E : HasEnvelopes) :
    (Continuous fun z : ℝ × Space × Space => s.charge z.1 z.2.1 z.2.2) ∧
    ∃ C, ∀ h n q, ‖s.charge h n q‖ ≤ C := by
  obtain _ | _ | ⟨i, _ | _, _⟩ := s
  --> ⊢ (Continuous fun z => charge z.1 none z.2.1 z.2.2) ∧ ∃ C, ∀ (h : ℝ) (n q : Space), ‖charge h none n q‖ ≤ C
  · exact ⟨continuous_const, _, fun _ _ _ => norm_one.le⟩
  --> val✝ : Fin shell_count
  --> ⊢ (Continuous fun z => charge z.1 (some (Sum.inl val✝)) z.2.1 z.2.2) ∧ ∃ C, ∀ (h : ℝ) (n q : Space), ‖charge h (some (Sum.inl val✝)) n q‖ ≤ C
  · exact ⟨(isCharge_nodeSource E).continuous.snd', _,
      fun _ n => ((isCharge_nodeSource E).tube n).norm_le⟩
  --> i : Fin thin_count;  isLt✝ : 0 < 2
  --> ⊢ (Continuous fun z => charge z.1 (some (Sum.inr (i, ⟨0, isLt✝⟩))) z.2.1 z.2.2) ∧ ∃ C, ∀ (h : ℝ) (n q : Space), ‖charge h (some (Sum.inr (i, ⟨0, isLt✝⟩))) n q‖ ≤ C
  · exact ⟨(E.isCharge _).continuous.snd', _, fun _ n => ((E.isCharge _).tube n).norm_le⟩
  --> i : Fin thin_count;  n✝ : ℕ;  isLt✝ : n✝ + 1 < 2
  --> ⊢ (Continuous fun z => charge z.1 (some (Sum.inr (i, ⟨n✝ + 1, isLt✝⟩))) z.2.1 z.2.2) ∧ ∃ C, ∀ (h : ℝ) (n q : Space), ‖charge h (some (Sum.inr (i, ⟨n✝ + 1, isLt✝⟩))) n q‖ ≤ C
  · exact ⟨(E.low.continuous_flux.comp'
        (f := fun z : ℝ × Space × Space => (z.1, thin_length i • z.2.1, z.2.2)) (by fun_prop) :),
      _, fun h _ => (tube_flux h _ E).norm_le⟩

theorem bdd (E : HasEnvelopes) : (s.charge h).Bdd :=
  ⟨(((s.regular E).1.comp' (.prodMk_right h)).measurable :),
    (s.regular E).2.imp fun _ le _ => by apply le⟩

end Site

/-- The brake's form for the stencil and the fine rule, times its strength. It involves only the
connected density matrix. -/
def siteEnergy (h : ℝ) : ℂ :=
  ∑ s : Site, ∑ t : Site, (s.mass * t.mass : ℝ) *
    coupling (weighedBy (brake_weight (s.kind + t.kind)) (s.charge h)) (t.charge h)
      (onShells (correlation dataPhase) s.length t.length)

/-- What the wave vector `q` adds to the interaction of two probes, whose dipoles have the weight
`Φ`. -/
def pairWave (q : Space) (Φ : Space × Space → ℂ) (p : Probe × Probe) : ℂ :=
  symbol (-q) (entry 2 p.1.component p.2.component) * fourierWave q (p.1.offset - p.2.offset) *
    Φ (p.1.1, p.2.1)

variable {h : ℝ} (q x : Space)

/-- The interaction of two probes, by Parseval's formula. The disconnected part of the density
matrix feels only the wave vector 0. -/
theorem pairPotential_waves (p : Probe × Probe) :
    pairPotential p =
      (∫ q, pairWave q (fun x => kernelOf (onShells (correlation dataPhase) 1 1 x) q) p) +
        pairWave 0 (fun x =>
          2 * (coherence dataPhase (centred x.1) * coherence dataPhase (centred x.2))) p := by
  obtain ⟨⟨x, α, t⟩, y, β, u⟩ := p
  --> x : Space;  α : Fin 4;  t y : Space;  β : Fin 4;  u : Space
  --> ⊢ pairPotential ((x, α, t), y, β, u) = (∫ (q : Space), pairWave q … ((x, α, t), y, β, u)) + pairWave 0 … ((x, α, t), y, β, u)
  have ⟨hk, hg⟩ := And.intro (Brake.isSchwartz_kernel (entry 2 α β)) (isCorrelation_data.shells 1 1)
  --> hk : IsSchwartz fun x => ↑((entry 2 α β) x);  hg : IsFamily (onShells (correlation dataPhase) 1 1)
  have shift (r) : correlation dataPhase ((r, r) + place (x, α, t)) (place (y, β, u)) =
      onShells (correlation dataPhase) 1 1 (x, y) (r + (u - t)) := by
    rw [← isCorrelation_data.translate u]
    --> ⊢ correlation dataPhase ((u, u) + ((r, r) + place (x, α, t))) ((u, u) + place (y, β, u)) = …
    simp only [place, onShells, ← add_assoc, one_smul]
    --> ⊢ correlation dataPhase ((u, u) + (r, r) + (-Probe.offset (x, α, t), -Probe.offset (x, α, t)) + centred x) ((u, u) + (-Probe.offset (y, β, u), -Probe.offset (y, β, u)) + centred y) = correlation dataPhase ((r + (u - t), r + (u - t)) + centred x) (centred y)
    congr 1 <;> simp; /-> ⊢ u + r + -t = r + (u - t) -/ abel
  simp only [pairPotential, againstKernel, realJoint, joint_ofDipole, shift, mul_add]
  --> ⊢ ∫ (r : Space), ↑((entry 2 (Probe.component (x, α, t)) (Probe.component (y, β, u))) r) * onShells (correlation dataPhase) 1 1 (x, y) (r + (u - t)) + ↑((entry 2 (Probe.component (x, α, t)) (Probe.component (y, β, u))) r) * (2 * (coherence dataPhase ((r, r) + place (x, α, t)) * coherence dataPhase (place (y, β, u)))) = …
  simp only [place, coherence_translate, pairWave, Brake.symbol_apply]
  rw [integral_add ((hg.isBdd.comp fun r => ((x, y), r + (u - t))).integrable_mul hk.integrable)
    (hk.integrable.mul_const _), integral_mul_const]
  refine congrArg₂ _ ?_ (by simp [hat, fourierWave])
  --> ⊢ ∫ (a : Space), ↑((entry 2 α β) a) * onShells (correlation dataPhase) 1 1 ((x, y), a + (u - t)).1 ((x, y), a + (u - t)).2 ∂volume = ∫ (q : Space), hat (fun x_1 => ↑(… x_1)) (-q) * fourierWave q (Probe.offset (x, α, t) - Probe.offset (y, β, u)) * kernelOf (onShells (correlation dataPhase) 1 1 (x, y)) q
  have key := integral_hat_mul (isSchwartz_kernelOf hk).integrable.comp_neg
    ((hg.integrable (x, y)).comp_add_right (u - t))
  --> key : ∫ (x_1 : Space), hat (fun t => kernelOf (fun x => ↑((entry 2 α β) x)) (-t)) x_1 * onShells (correlation dataPhase) 1 1 (x, y) (x_1 + (u - t)) = ∫ (k : Space), kernelOf (fun x => ↑((entry 2 α β) x)) (-k) * hat (fun t_1 => onShells (correlation dataPhase) 1 1 (x, y) (t_1 + (u - t))) k
  simp only [hat_comp_neg, hat_kernelOf hk, neg_neg, hat_comp_add, neg_sub] at key
  --> key : ∫ (x_1 : Space), ↑((entry 2 α β) x_1) * … = ∫ (k : Space), … * (fourierWave k (t - u) * hat (onShells (correlation dataPhase) 1 1 (x, y)) k)
  exact key.trans (congrArg _ (funext fun q => by simp only [kernelOf]; /-> q : Space  ⊢ ↑((2 * π) ^ 3)⁻¹ * hat (fun x => ↑((entry 2 α β) x)) (-q) * (fourierWave q (t - u) * hat … q) = hat (fun x_1 => ↑((entry 2 (Probe.component (x, α, t)) (Probe.component (y, β, u))) x_1)) (-q) * fourierWave q (Probe.offset (x, α, t) - Probe.offset (y, β, u)) * (↑((2 * π) ^ 3)⁻¹ * hat (onShells (correlation dataPhase) 1 1 (x, y)) q) -/ ring))

/-- The haze multiplies a plane wave by `exp (-q²)`. -/
theorem blurred_wave (c : ℂ) :
    blurred (c * fourierWave q ·) (ofSpace x) = c * gaussian 1 q * fourierWave q x := by
  rw [blurred_ofSpace, ← gaussian_neg, ← Brake.symbol_heat one_pos, Brake.symbol_apply, hat,
    ← integral_const_mul, ← integral_mul_const]
  --> ⊢ ∫ (u : Space), ↑(unitGaussian 2 u) * (c * fourierWave q (x - u)) = ∫ (a : Space), c * (fourierWave (-q) a * ↑((Brake.heat 1) a)) * fourierWave q x
  simp only [unitGaussian_two, sub_eq_add_neg, fourierWave_add, fourierWave_neg]
  --> ⊢ ∫ (u : Space), ↑((Brake.heat 1) u) * (c * (fourierWave q x * fourierWave q (-u))) = ∫ (a : Space), c * (fourierWave q (-a) * ↑((Brake.heat 1) a)) * fourierWave q x
  congr! 2; /-> ⊢ ↑((Brake.heat 1) x✝) * (c * (fourierWave q x * fourierWave q (-x✝))) = c * (fourierWave q (-x✝) * ↑((Brake.heat 1) x✝)) * fourierWave q x -/ ring

/-- The transform of the current is a difference of those of the charges. -/
theorem flux_eq_centralDiff (W : Move) (hh : h ≠ 0) :
    W.flux h x q =
      ∑ b, -(q b * gaussian 1 q : ℂ) * centralDiff h b fun s => W.charge (x - s) q := by
  have ⟨ahead, behind⟩ := And.intro (W.isSymbol.schwartz.comp_add ((2⁻¹ : ℝ) • q))
    (W.isSymbol.schwartz.comp_add (-((2⁻¹ : ℝ) • q))).conjugate
  --> ahead : IsSchwartz fun x => W.symbol (x + 2⁻¹ • q) - 1
  --> behind : IsSchwartz fun x => (starRingEnd ℂ) (W.symbol (x + -(2⁻¹ • q)) - 1)
  have int (x) : Integrable fun p => fourierWave x p * (pairSymbol W.symbol q p - 1) :=
    integrable_fourierWave_mul (((ahead.add behind).add (ahead.mul behind)).congr
      fun _ => by simp [pairSymbol]; ring).integrable
  simp only [centralDiff, Move.flux, Move.charge, kernelOf, hat, ← mul_sub,
    ← integral_sub (int _) (int _)]
  --> ⊢ ↑((2 * π) ^ 3)⁻¹ * ∫ (x_1 : Space), fourierWave x x_1 * Move.fluxSymbol h W q x_1 = ∑ x_1, -(↑(q.ofLp x_1) * ↑(gaussian 1 q)) * (2 * h)⁻¹ • (↑((2 * π) ^ 3)⁻¹ * ∫ (a : Space), fourierWave (x - h • axis x_1) a * (pairSymbol W.symbol q a - 1) - fourierWave (x - -h • axis x_1) a * (pairSymbol W.symbol q a - 1))
  simp only [Complex.real_smul, ← mul_assoc, ← integral_const_mul]
  --> ⊢ ∫ (a : Space), ↑((2 * π) ^ 3)⁻¹ * fourierWave x a * Move.fluxSymbol h W q a = ∑ x_1, ∫ (a : Space), -(↑(q.ofLp x_1) * ↑(gaussian 1 q)) * ↑(2 * h)⁻¹ * ↑((2 * π) ^ 3)⁻¹ * (… - …)
  rw [← integral_finsetSum _ fun _ _ => ((int _).sub' (int _)).const_mul _]
  --> ⊢ … = ∫ (a : Space), ∑ i, -(↑(q.ofLp i) * ↑(gaussian 1 q)) * ↑(2 * h)⁻¹ * ↑((2 * π) ^ 3)⁻¹ * (fourierWave (x - h • axis i) a * (pairSymbol W.symbol q a - 1) - fourierWave (x - -h • axis i) a * (pairSymbol W.symbol q a - 1))
  simp only [Move.fluxSymbol, nabla, PiLp.inner_apply, Complex.ofReal_sum, mul_sum, sum_mul]
  --> ⊢ ∫ (a : Space), ∑ i, ↑((2 * π) ^ 3)⁻¹ * fourierWave x a * (-I * ↑⟪(stepMomentum h a).ofLp i, q.ofLp i⟫ * ↑(gaussian 1 q) * (pairSymbol W.symbol q a - 1)) = …
  refine congrArg _ (funext fun p => sum_congr rfl fun b _ => ?_)
  --> p : Space;  b : Fin 3;  x✝ : b ∈ univ
  --> ⊢ ↑((2 * π) ^ 3)⁻¹ * fourierWave x p * (-I * ↑⟪(stepMomentum h p).ofLp b, q.ofLp b⟫ * ↑(gaussian 1 q) * (pairSymbol W.symbol q p - 1)) = -(↑(q.ofLp b) * ↑(gaussian 1 q)) * ↑(2 * h)⁻¹ * ↑((2 * π) ^ 3)⁻¹ * (fourierWave (x - h • axis b) p * (pairSymbol W.symbol q p - 1) - fourierWave (x - -h • axis b) p * (pairSymbol W.symbol q p - 1))
  have sine : p b * sinc (h * p b) = sin (h * p b) / h := by
    by_cases zero : p b = 0 <;> simp [sinc, zero, hh]; /-> zero : ¬p.ofLp b = 0  ⊢ p.ofLp b * (sin (h * p.ofLp b) / (h * p.ofLp b)) = sin (h * p.ofLp b) / h -/ field
  simp only [stepMomentum, sine, sub_eq_add_neg x, fourierWave_comm _ p, fourierWave_add]
  --> ⊢ ↑((2 * π) ^ 3)⁻¹ * fourierWave p x * (-I * ↑⟪sin (h * p.ofLp b) / h, q.ofLp b⟫ * ↑(gaussian 1 q) * (pairSymbol W.symbol q p - 1)) = … * (fourierWave p x * fourierWave p (-(h • axis b)) * (pairSymbol W.symbol q p - 1) - fourierWave p x * fourierWave p (-(-h • axis b)) * (pairSymbol W.symbol q p - 1))
  simp [fourierWave, inner_smul_right, EuclideanSpace.inner_single_right, Complex.sin]
  grind [Complex.I_sq]

namespace RuleChecks

variable (H : RuleChecks) (E : HasEnvelopes) (hh : h ≠ 0)
include H E hh

/-- The stencil and the fine rule, on one plane wave. -/
theorem fineSource_wave {G : ℕ → Space → ℂ} (hG : ∀ i, IsBdd (G i)) :
    fineSource h (fun p =>
        G (min p.component 1) p.1 * carrierSymbol (-q) p.component * fourierWave q p.offset) =
      ∑ s : Site, (s.mass * gaussian 1 q ^ (1 - s.kind) : ℝ) *
        ∫ n, s.charge h n q * G s.kind (s.length • n) ∂𝕊 := by
  have scale : (brake_scale : ℂ) ≠ 0 := mod_cast H.scale_pos.ne'
  have charge (c : ℂ) (x) : onCharge 1 (ofSpace x) (blurred (c * fourierWave q ·)) =
      c * gaussian 1 q * dataMove.charge x q :=
    (ModulusChecks.onCharge_waves x H.toModulusChecks (μ := .dirac q)
      (integrable_const (c * gaussian 1 q)) measurable_id (by simp [blurred_wave])).trans (by simp)
  rw [fineSource, stencilled, sub_eq_add_neg, add_assoc, Fintype.sum_option, Fintype.sum_sum_type]
  unfold Probe.component Probe.offset
  refine congrArg₂ _
    (by simp only [smoothed, blurred_wave]; /-> ⊢ G (min (↑(Probe.component (0, 0, 0))) 1) 0 * carrierSymbol (-q) (Probe.component (0, 0, 0)) * ↑(gaussian 1 q) * fourierWave q (Probe.offset (0, 0, 0)) = ↑(Site.mass none * gaussian 1 q ^ (1 - Site.kind none)) * ∫ (n : Dir), Site.charge h none (↑n) q * G (Site.kind none) (Site.length none • ↑n) ∂𝕊 -/ simp [carrierSymbol, mul_comm, fourierWave_zero])
    (congrArg₂ _ ?_ ?_)
  · rw [sum_congr rfl fun a ha => by rw [(H.node ha).2], ← neg_mul,
      sum_subset (range_mono H.stencil.1) (by grind [brake_stencil, Complex.ofReal_zero]), mul_sum,
      sum_range]
    --> ⊢ ∑ i, -(I * ↑brake_scale) * (↑(brake_stencil ↑i / 1) * outward (fun p => G (min (↑p.2.1) 1) p.1 * carrierSymbol (-q) p.2.1 * fourierWave q p.2.2) (shell_length ↑i)) = ∑ a₁, ↑(Site.mass (some (Sum.inl a₁)) * gaussian 1 q ^ (1 - Site.kind (some (Sum.inl a₁)))) * ∫ (n : Dir), Site.charge h (some (Sum.inl a₁)) (↑n) q * G (Site.kind (some (Sum.inl a₁))) (Site.length (some (Sum.inl a₁)) • ↑n) ∂𝕊
    simp only [outward, smoothed, blurred_wave, ← integral_const_mul]
    congr! 3
    --> x✝¹ : Fin shell_count;  a✝ : x✝¹ ∈ univ;  x✝ : Dir  ⊢ (long)
    simp [nodeSource, carrierSymbol, nabla, PiLp.inner_apply, fourierWave_zero]
    --> ⊢ -(I * ↑brake_scale * (↑(brake_stencil ↑x✝¹) * ∑ x, 3 * ↑((↑x✝).ofLp x) * (G 1 (shell_length ↑x✝¹ • ↑x✝) * (-(I * ↑(q.ofLp x)) / ↑brake_scale) * ↑(gaussian 1 q)))) = ↑(brake_stencil ↑x✝¹) * (I * ((I * ∑ x, ↑(q.ofLp x) * (3 * ↑((↑x✝).ofLp x))) * ↑(gaussian 1 q)) * G 1 (shell_length ↑x✝¹ • ↑x✝))
    simp only [Fin.sum_univ_three]; field
  -- For one length, the difference of the charges is the current.
  --> ⊢ (fineDipoles h fun p => G (min (↑p.2.1) 1) p.1 * carrierSymbol (-q) p.2.1 * fourierWave q p.2.2) = ∑ a₂, ↑(Site.mass (some (Sum.inr a₂)) * gaussian 1 q ^ (1 - Site.kind (some (Sum.inr a₂)))) * ∫ (n : Dir), Site.charge h (some (Sum.inr a₂)) (↑n) q * G (Site.kind (some (Sum.inr a₂))) (Site.length (some (Sum.inr a₂)) • ↑n) ∂𝕊
  have int (s : Site) :=
    integrable_of_isBdd (μ := 𝕊) (((s.bdd h E).comp fun n : Dir => (n.1, q)).mul
      ((hG s.kind).comp fun n : Dir => s.length • n.1))
  --> int : ∀ (s : Site), Integrable (fun x => Site.charge h s (↑x, q).1 (↑x, q).2 * G s.kind (s.length • ↑x)) 𝕊
  rw [Fintype.sum_prod_type, fineDipoles, sum_range]
  --> ⊢ ∑ i, ↑(fine_volume ↑i) * ∫ (n : Dir), oneDipole h (fun p => …) (fine_length ↑i • ↑n) ∂𝕊 = ∑ x, ∑ y, ↑(Site.mass (some (Sum.inr (x, y))) * gaussian 1 q ^ (1 - Site.kind (some (Sum.inr (x, y))))) * ∫ (n : Dir), Site.charge h (some (Sum.inr (x, y))) (↑n) q * G (Site.kind (some (Sum.inr (x, y)))) (Site.length (some (Sum.inr (x, y))) • ↑n) ∂𝕊
  refine Fintype.sum_of_injective (Fin.natAdd shell_count) (Fin.natAdd_injective ..) _ _
    (Fin.addCases (by simp) fun a h => (h ⟨a, rfl⟩).elim) fun a => ?_
  --> a : Fin fine_count  ⊢ (long)
  simp only [← integral_const_mul, oneDipole, onDipole, ← ofSpace_sub, charge]
  rw [← integral_finsetSum _ fun _ _ => (int _).const_mul _]
  congr! 2 with n
  --> x✝ : Dir  ⊢ (long)
  simp [fourVector, stepSource, thin_length, thin_volume, flux_eq_centralDiff _ _ _ hh,
    carrierSymbol, centralDiff]
  simp only [Fin.sum_univ_three]
  field_simp; rw [Complex.I_sq]; ring

/-- The energy of the stencil and the fine rule, for one wave vector of the interaction. -/
theorem selfEnergy_pairWave {Φ : Space × Space → ℂ} (hΦ : IsBdd Φ) :
    selfEnergy (pairWave q Φ) (fineSource h) =
      ∑ s : Site, ∑ t : Site, (s.mass * t.mass : ℝ) *
        ∫ p, brake_symbol (s.kind + t.kind) ((s.kind + t.kind) % 3) (‖q‖ ^ 2) *
          (s.charge h p.1 q * t.charge h p.2 (-q)) * Φ (s.length • p.1, t.length • p.2) ∂𝕊² := by
  let K (s : Site) (j) (y : Space × Dir) :=
    (s.mass * gaussian 1 q ^ (1 - s.kind) * brake_symbol (s.kind + j) 2 (‖q‖ ^ 2) : ℝ) *
      s.charge h y.2 q * Φ (s.length • y.2, y.1)
  have hK (s j) : IsBdd (K s j) :=
    .mul (.mul (.const _) ((s.bdd h E).comp fun y : Space × Dir => (y.2.1, q))) (hΦ.comp _)
  -- The sum over the first source leaves a plane wave in the second, which we treat alike.
  have inner (y : Probe) : fineSource h (fun x => pairWave q Φ (x, y)) =
      (∑ s, ∫ n, K s (min y.component 1) (y.1, n) ∂𝕊) * carrierSymbol (- -q) y.component *
        fourierWave (-q) y.offset := by
    have mirror (β) : conj (carrierSymbol (-q) β) = carrierSymbol (- -q) β := by
      cases β using Fin.cases <;> simp [carrierSymbol]
    convert H.fineSource_wave q E hh fun i =>
        (hΦ.comp (·, y.1)).mul (.const (brake_symbol (i + min y.component.val 1) 2 (‖q‖ ^ 2) *
          carrierSymbol (- -q) y.component * fourierWave (-q) y.offset)) using 1 <;>
      simp only [pairWave, H.symbol_entry _ _ le_rfl, mirror, norm_neg, sub_eq_add_neg,
        fourierWave_add, fourierWave_neg, K, sum_mul, ← integral_const_mul, ← integral_mul_const,
        Complex.ofReal_mul]
    exacts [congrArg _ (funext fun _ => by ring), by congr! 3; /-> x✝¹ : Site;  a✝ : x✝¹ ∈ univ;  x✝ : Dir  ⊢ (long) -/ ring]
  rw [selfEnergy, funext inner,
    H.fineSource_wave (-q) E hh fun j => IsBdd.finset_sum fun s _ => isBdd_mean (hK s j), sum_comm]
  --> ⊢ ∑ s, ↑(s.mass * gaussian 1 (-q) ^ (1 - s.kind)) * ∫ (n : Dir), Site.charge h s (↑n) (-q) * ∑ i, ∫ (x : Dir), K i s.kind (s.length • ↑n, x) ∂𝕊 ∂𝕊 = ∑ y, ∑ x, ↑(x.mass * y.mass) * ∫ (p : Dir × Dir), ↑(brake_symbol (x.kind + y.kind) ((x.kind + y.kind) % 3) (‖q‖ ^ 2)) * (Site.charge h x (↑p.1) q * Site.charge h y (↑p.2) (-q)) * Φ (x.length • ↑p.1, y.length • ↑p.2) ∂𝕊.prod 𝕊
  refine sum_congr rfl fun t _ => ?_
  --> t : Site;  x✝ : t ∈ univ
  --> ⊢ ↑(t.mass * gaussian 1 (-q) ^ (1 - t.kind)) * ∫ (n : Dir), Site.charge h t (↑n) (-q) * ∑ i, ∫ (x : Dir), K i t.kind (t.length • ↑n, x) ∂𝕊 ∂𝕊 = ∑ x, ↑(x.mass * t.mass) * ∫ (p : Dir × Dir), ↑(brake_symbol (x.kind + t.kind) ((x.kind + t.kind) % 3) (‖q‖ ^ 2)) * (Site.charge h x (↑p.1) q * Site.charge h t (↑p.2) (-q)) * Φ (x.length • ↑p.1, t.length • ↑p.2) ∂𝕊.prod 𝕊
  have int (s) := integrable_of_isBdd (μ := 𝕊²)
    (((t.bdd h E).comp fun p : Dir × Dir => (p.2.1, -q)).mul
      ((hK s t.kind).comp fun p : Dir × Dir => (t.length • p.2.1, p.1)))
  --> int : ∀ (s : Site), Integrable (fun x => Site.charge h t (↑x.2, -q).1 (↑x.2, -q).2 * K s t.kind (t.length • ↑x.2, x.1)) (𝕊.prod 𝕊)
  simp only [mul_sum, ← integral_const_mul (t.charge ..)]
  --> ⊢ … * ∫ (n : Dir), ∑ x, ∫ (a : Dir), Site.charge h t (↑n) (-q) * K x t.kind (t.length • ↑n, a) ∂𝕊 ∂𝕊 = …
  rw [integral_finsetSum _ fun s _ => (int s).integral_prod_right, mul_sum]
  --> ⊢ ∑ i, … * ∫ (a : Dir), ∫ (x : Dir), Site.charge h t (↑(x, a).2, -q).1 (↑(x, a).2, -q).2 * K i t.kind (t.length • ↑(x, a).2, (x, a).1) ∂𝕊 ∂𝕊 = …
  refine sum_congr rfl fun s _ => ?_
  -- The currents keep their hazes, and those of the charges go back into the weight.
  --> s : Site;  x✝ : s ∈ univ
  --> ⊢ … * ∫ (a : Dir), ∫ (x : Dir), … * K s t.kind (t.length • ↑(x, a).2, (x, a).1) ∂𝕊 ∂𝕊 = ↑(s.mass * t.mass) * ∫ (p : Dir × Dir), ↑(brake_symbol (s.kind + t.kind) ((s.kind + t.kind) % 3) (‖q‖ ^ 2)) * (Site.charge h s (↑p.1) q * Site.charge h t (↑p.2) (-q)) * Φ (s.length • ↑p.1, t.length • ↑p.2) ∂𝕊.prod 𝕊
  have hazes {i j} (hi : i < 2) (hj : j < 2) : brake_symbol (i + j) ((i + j) % 3) (‖q‖ ^ 2) =
      gaussian 1 q ^ (1 - i) * gaussian 1 q ^ (1 - j) * brake_symbol (i + j) 2 (‖q‖ ^ 2) := by
    refine mul_left_cancel₀ (by positivity)
      ((brake_symbol_eq ..).symm.trans ((brake_symbol_eq _ 2 _).trans ?_))
    --> ⊢ rexp (-‖q‖ ^ 2) ^ 2 * brake_symbol (i + j) 2 (‖q‖ ^ 2) = rexp (-‖q‖ ^ 2) ^ ((i + j) % 3) * (… * brake_symbol (i + j) 2 (‖q‖ ^ 2))
    simp only [gaussian, neg_one_mul, ← mul_assoc, ← pow_add]
    --> ⊢ … = rexp (-‖q‖ ^ 2) ^ ((i + j) % 3 + (1 - i + (1 - j))) * brake_symbol (i + j) 2 (‖q‖ ^ 2)
    congr 2
    --> ⊢ 2 = (i + j) % 3 + (1 - i + (1 - j))
    omega
  have lt (s : Site) : s.kind < 2 := by rcases s with _ | _ | _ <;> simp [-Order.lt_two_iff]
  rw [← integral_prod_symm _ (int s), hazes (lt s) (lt t), ← integral_const_mul,
    ← integral_const_mul, gaussian_neg]
  --> ⊢ ∫ (a : Dir × Dir), ↑(t.mass * gaussian 1 q ^ (1 - t.kind)) * (Site.charge h t (↑a.2, -q).1 (↑a.2, -q).2 * K s t.kind (t.length • ↑a.2, a.1)) ∂𝕊.prod 𝕊 = ∫ (a : Dir × Dir), ↑(s.mass * t.mass) * (↑(gaussian 1 q ^ (1 - s.kind) * gaussian 1 q ^ (1 - t.kind) * brake_symbol (s.kind + t.kind) 2 (‖q‖ ^ 2)) * (Site.charge h s (↑a.1) q * Site.charge h t (↑a.2) (-q)) * Φ (s.length • ↑a.1, t.length • ↑a.2)) ∂𝕊.prod 𝕊
  congr! 2; push_cast [K]; /-> x✝ : Dir × Dir  ⊢ (long) -/ ring

/-- **The energy of the stencil and the fine rule.** -/
theorem selfEnergy_fineSource :
    brake_strength * (selfEnergy pairPotential (fineSource h) - 2 * brake_symbol 0 0 0) =
      siteEnergy h := by
  have once := (isAverage_stencilled 1).add (isAverage_fineDipoles h)
  --> once : IsAverage fun f => stencilled 1 f + fineDipoles h f
  have twice : IsAverage (selfEnergy · (fineSource h)) := (once.prod once).comp Prod.swap
  have schwartz (i : Fin 4 × Fin 4) : IsSchwartz (symbol · (entry 2 i.1 i.2)) := by
    simpa only [Brake.symbol_apply] using (Brake.isSchwartz_kernel _).hat
  have measurable : Measurable fun z : Space × Fin 4 × Fin 4 => symbol z.1 (entry 2 z.2.1 z.2.2) :=
    measurable_from_prod_countable_left (schwartz · |>.continuous.measurable)
  have size {Φ C} (le : ∀ x, ‖Φ x‖ ≤ C) (q p) :
      ‖pairWave q Φ p‖ ≤ (∑ i : Fin 4 × Fin 4, ‖symbol (-q) (entry 2 i.1 i.2)‖) * C := by
    grw [pairWave, norm_mul, norm_mul, norm_fourierWave, mul_one, ← le (p.1.1, p.2.1),
      ← single_le_sum (fun _ _ => norm_nonneg _) (mem_univ (p.1.component, p.2.component))]
  have connected : IsBdd fun z : _ × _ => kernelOf (onShells (correlation dataPhase) 1 1 z.1) z.2 :=
    .mul (.const _) (isCorrelation_data.shells 1 1).isBdd_hat
  --> connected : IsBdd fun z => kernelOf (onShells (correlation dataPhase) 1 1 z.1) z.2
  have apart := (isUniform_realJoint.isBdd.sub isCorrelation_data.isBdd).comp
    fun x : Space × Space => (centred x.1, centred x.2)
  --> apart : IsBdd fun y => realJoint (centred y.1, centred y.2).1 (centred y.1, centred y.2).2 - correlation dataPhase (centred y.1, centred y.2).1 (centred y.1, centred y.2).2
  simp only [realJoint, joint_ofDipole, add_sub_cancel_left] at apart
  --> apart : IsBdd fun y => 2 * (coherence dataPhase (centred y.1) * coherence dataPhase (centred y.2))
  have wave {X : Type} [MeasurableSpace X] {q : X → Space} {p : X → Probe × Probe} {Φ : X → _ → ℂ}
      (hq : Measurable q) (hp : Measurable p)
      (hΦ : Measurable fun z => Φ z ((p z).1.1, (p z).2.1)) :
      Measurable fun z => pairWave (q z) (Φ z) (p z) :=
    ((measurable.comp (hq.neg.prodMk (hp.fst.snd.fst.prodMk hp.snd.snd.fst))).mul
      (by fun_prop)).mul hΦ
  -- The uncorrelated part sits at the wave vector 0, where only the unmoved electron has a charge.
  have key := twice.map_sub isBdd_pairPotential
    ⟨wave (measurable_const (a := 0)) measurable_id' (apart.measurable.comp (by fun_prop)),
      _, size apart.bounded.choose_spec 0⟩
  --> key : selfEnergy (fun x => pairPotential x - pairWave 0 (fun x => 2 * (coherence dataPhase (centred x.1) * coherence dataPhase (centred x.2))) x) (fineSource h) = selfEnergy pairPotential (fineSource h) - selfEnergy (fun z => pairWave 0 (fun x => 2 * (coherence dataPhase (centred x.1) * coherence dataPhase (centred x.2))) z) (fineSource h)
  have one : coherence dataPhase 0 = 1 := by
    simp [coherence, kickedGamma₁, ← Prod.mk_zero_zero, dipoleKick_point, seaDet_one, seaMoment_one,
      ν_pos.ne']
  simp only [pairPotential_waves, add_sub_cancel_right] at key
  --> key : selfEnergy (fun x => ∫ (q : Space), pairWave q (fun x => kernelOf (onShells (correlation dataPhase) 1 1 x) q) x) (fineSource h) = …
  rw [twice.map_integral (wave measurable_snd measurable_fst (connected.measurable.comp
        (f := fun z : (Probe × Probe) × Space => ((z.1.1.1, z.1.2.1), z.2)) (by fun_prop)))
      ((integrable_finsetSum _ fun i _ => (schwartz i).integrable.norm.comp_neg).mul_const _)
      fun z => size (fun x => connected.bounded.choose_spec (x, z.2)) _ _,
    H.selfEnergy_pairWave 0 E hh apart] at key
  refine (congrArg _ (key.trans (by simp [centred_zero, one]; ring)).symm).trans ?_
  -- It remains to exchange the integral with the sums.
  --> ⊢ ↑brake_strength * ∫ (y : Space), selfEnergy (fun x => pairWave (x, y).2 (fun x_1 => kernelOf (onShells (correlation dataPhase) 1 1 (x_1, (x, y).2).1) (x_1, (x, y).2).2) (x, y).1) (fineSource h) ∂volume = siteEnergy h
  have first (s t : Site) := bdd_weighedBy (H.isBdd_weight (s.kind + t.kind)) (s.bdd h E)
  --> first : ∀ (s t : Site), (weighedBy (brake_weight (s.kind + t.kind)) (Site.charge h s)).Bdd
  have int (s t : Site) :=
    integrable_coupling (first s t) (t.bdd h E) (isCorrelation_data.shells s.length t.length)
  --> int : ∀ (s t : Site), Integrable (fun p => ↑(coulombHat p.2) * (weighedBy (brake_weight (s.kind + t.kind)) (Site.charge h s) (↑p.1.1) p.2 * Site.charge h t (↑p.1.2) (-p.2)) * hat (onShells (correlation dataPhase) s.length t.length (↑p.1.1, ↑p.1.2)) p.2) ((𝕊.prod 𝕊).prod volume)
  simp only [siteEnergy, coupling_eq (first ..) (Site.bdd _ h E) (isCorrelation_data.shells ..),
    integral_prod_symm _ (int ..), ← Fintype.sum_prod_type', ← integral_const_mul (μ := volume),
    fun q => H.selfEnergy_pairWave q E hh (connected.comp (·, q))]
  rw [← integral_finsetSum _ fun _ _ => ((int ..).integral_prod_right.const_mul _).const_mul _]
  refine integral_congr_ae ((volume.ae_ne 0).mono fun q hq => ?_)
  --> q : Space;  hq : q ≠ 0  ⊢ (long)
  have : (‖q‖ : ℂ) ≠ 0 := by simpa
  unfold onShells
  simp only [mul_sum, ← integral_const_mul, one_smul]
  congr! 3
  --> x✝¹ : Site × Site;  a✝ : x✝¹ ∈ univ;  x✝ : Dir × Dir  ⊢ (long)
  push_cast [kernelOf, coulombHat, weighedBy, brake_weight]
  field

omit hh

/-- The energy is continuous in the step, even at 0, by dominated convergence. -/
theorem continuous_siteEnergy : Continuous siteEnergy := by
  refine continuous_finsetSum _ fun s _ => continuous_finsetSum _ fun t _ => .const_mul ?_ _
  --> s : Site;  x✝¹ : s ∈ univ;  t : Site;  x✝ : t ∈ univ
  --> ⊢ Continuous fun a => coupling (weighedBy (brake_weight (s.kind + t.kind)) (Site.charge a s)) (Site.charge a t) (onShells (correlation dataPhase) s.length t.length)
  obtain ⟨⟨hs, A, hA⟩, ht, B, hB⟩ := And.intro (s.regular E) (t.regular E)
  --> hs : Continuous fun z => Site.charge z.1 s z.2.1 z.2.2;  A : ℝ
  --> hA : ∀ (h : ℝ) (n q : Space), ‖Site.charge h s n q‖ ≤ A
  --> ht : Continuous fun z => Site.charge z.1 t z.2.1 z.2.2;  B : ℝ
  --> hB : ∀ (h : ℝ) (n q : Space), ‖Site.charge h t n q‖ ≤ B
  have ⟨weight, hf⟩ :=
    And.intro (H.isBdd_weight (s.kind + t.kind)) (isCorrelation_data.shells s.length t.length)
  --> weight : IsBdd fun x => ↑(brake_weight (s.kind + t.kind) x)
  --> hf : IsFamily (onShells (correlation dataPhase) s.length t.length)
  have first (h) := bdd_weighedBy weight (s.bdd h E)
  --> first : ∀ (h : ℝ), (weighedBy (brake_weight (s.kind + t.kind)) (Site.charge h s)).Bdd
  simp only [coupling_eq (first _) (t.bdd _ E) hf]
  --> ⊢ Continuous fun a => ↑((2 * π) ^ 3)⁻¹ * ∫ (p : (Dir × Dir) × Space), ↑(coulombHat p.2) * (weighedBy (brake_weight (s.kind + t.kind)) (Site.charge a s) (↑p.1.1) p.2 * Site.charge a t (↑p.1.2) (-p.2)) * hat (onShells (correlation dataPhase) s.length t.length (↑p.1.1, ↑p.1.2)) p.2 ∂(𝕊.prod 𝕊).prod volume
  refine (continuous_of_dominated (fun h => (integrable_coupling (first h) (t.bdd h E) hf).1)
    (fun h => .of_forall fun _ => ?_)
    (integrable_coupling (ρ' := fun _ _ => B)
      (bdd_weighedBy (σ := fun _ _ => A) weight (.const _)) (.const _) hf).norm
    (.of_forall fun p => ?_)).const_mul _
  --> h : ℝ;  x✝ : (Dir × Dir) × Space
  --> ⊢ ‖↑(coulombHat x✝.2) * (weighedBy (brake_weight (s.kind + t.kind)) (Site.charge h s) (↑x✝.1.1) x✝.2 * Site.charge h t (↑x✝.1.2) (-x✝.2)) * hat (onShells (correlation dataPhase) s.length t.length (↑x✝.1.1, ↑x✝.1.2)) x✝.2‖ ≤ ‖↑(coulombHat x✝.2) * (weighedBy (brake_weight (s.kind + t.kind)) (fun x x_1 => ↑A) (↑x✝.1.1) x✝.2 * ↑B) * hat (onShells (correlation dataPhase) s.length t.length (↑x✝.1.1, ↑x✝.1.2)) x✝.2‖
  · simp only [weighedBy, norm_mul, Complex.norm_real]
    --> ⊢ ‖coulombHat x✝.2‖ * (‖brake_weight (s.kind + t.kind) ‖x✝.2‖‖ * ‖Site.charge h s (↑x✝.1.1) x✝.2‖ * ‖Site.charge h t (↑x✝.1.2) (-x✝.2)‖) * ‖…‖ ≤ ‖coulombHat x✝.2‖ * (‖brake_weight (s.kind + t.kind) ‖x✝.2‖‖ * ‖A‖ * ‖B‖) * ‖…‖
    grw [(hA ..).trans (le_norm_self _), (hB ..).trans (le_norm_self _)]
  --> p : (Dir × Dir) × Space
  --> ⊢ Continuous fun x => ↑(coulombHat p.2) * (weighedBy (brake_weight (s.kind + t.kind)) (Site.charge x s) (↑p.1.1) p.2 * Site.charge x t (↑p.1.2) (-p.2)) * …
  · exact (((((hs.comp' (.prodMk_left (p.1.1.1, p.2))).const_mul _).mul
      (ht.comp' (.prodMk_left (p.1.2.1, -p.2)))).const_mul _).mul_const _ :)

/-- **The value of the form for pairs** is at most `b`, for some steps that tend to zero. -/
theorem frequently_value_le {b : ℝ}
    (hb : (siteEnergy 0).re < brake_strength * (b - brake_length_error - 2 * brake_symbol 0 0 0)) :
    ∃ᶠ h in 𝓝[>] 0, Brake.Form.value (row · 0)
      (Brake.pairIntegral (Brake.moved dataMove.isSymbol.weight realJoint)) h ≤ b := by
  obtain ⟨⟨C, near⟩, _⟩ := And.intro H.exists_dist_le (H.continuous_siteEnergy E)
  --> right✝ : Continuous siteEnergy;  C : ℝ
  --> near : ∀ (k : ℕ), 4⁻¹ ^ k ≤ 1e-2 → dist (selfEnergy pairPotential (exactSource (4⁻¹ ^ k))) (selfEnergy pairPotential (fineSource (4⁻¹ ^ k))) ≤ brake_length_error + (2 * (1 + |brake_beyond 0|) * 4⁻¹ ^ k + 3 * brake_scale + brake_stencil_mass) * C * 4⁻¹ ^ k
  have small := (Continuous.tendsto
    (f := fun h => (siteEnergy h).re + brake_strength *
      ((2 * (1 + |brake_beyond 0|) * h + 3 * brake_scale + brake_stencil_mass) * C * h))
    (by fun_prop) 0).eventually_lt_const (hb.trans_eq' (by simp))
  --> small : ∀ᶠ (a : ℝ) in 𝓝 0, (siteEnergy a).re + brake_strength * ((2 * (1 + |brake_beyond 0|) * a + 3 * brake_scale + brake_stencil_mass) * C * a) < brake_strength * (b - brake_length_error - 2 * brake_symbol 0 0 0)
  have steps := tendsto_pow_atTop_nhdsWithin_zero_of_lt_one (r := (4⁻¹ : ℝ)) (by simp) (by norm_num)
  --> steps : Tendsto (fun n => 4⁻¹ ^ n) atTop (𝓝[>] 0)
  refine steps.frequently (((steps.mono_right nhdsWithin_le_nhds).eventually
    (small.and (eventually_le_nhds (show (0 : ℝ) < 0.01 by norm_num)))).frequently.mono
    fun k hk => ?_)
  --> k : ℕ
  --> hk : (siteEnergy (4⁻¹ ^ k)).re + brake_strength * ((2 * (1 + |brake_beyond 0|) * 4⁻¹ ^ k + 3 * brake_scale + brake_stencil_mass) * C * 4⁻¹ ^ k) < brake_strength * (b - brake_length_error - 2 * brake_symbol 0 0 0) ∧ 4⁻¹ ^ k ≤ 1e-2
  --> ⊢ Brake.Form.value (fun x => row (↑x) 0) (Brake.pairIntegral (Brake.moved ⋯.weight realJoint)) (4⁻¹ ^ k) ≤ b
  rw [← H.selfEnergy_exactSource H.scale_pos]
  --> ⊢ (selfEnergy pairPotential (exactSource (4⁻¹ ^ k))).re ≤ b
  rw [← H.selfEnergy_fineSource E (by positivity), Complex.re_ofReal_mul, ← mul_add] at hk
  --> hk : brake_strength * ((selfEnergy pairPotential (fineSource (4⁻¹ ^ k)) - 2 * ↑(brake_symbol 0 0 0)).re + … * 4⁻¹ ^ k) < … ∧ 4⁻¹ ^ k ≤ 1e-2
  have close := And.intro (lt_of_mul_lt_mul_left hk.1 H.strength_nonneg)
    ((Complex.re_le_norm _).trans ((dist_eq_norm ..).ge.trans (near k hk.2)))
  simp only [Complex.sub_re, two_mul, Complex.add_re, Complex.ofReal_re] at close
  linarith

end RuleChecks

end Jellium.Sharp.Brake

end

end Jellium.Upper.Sharp.Brake.Fourier

section Jellium.Upper.Sharp.Brake.Thinned

/-!
# From the fine rule to the shells, for the brake's form

The fine rule has too many lengths, so we replace it by the shells, as the folder `Thinning` does
for the Coulomb energy. We change one length at a time, which we call *ours*. The kernels of the
form are Gaussians, so its potentials are soft and need no filters. In the end, each node of the
stencil joins the current of its shell.

## Main statement

* `ThinnedChecks.energy_le` bounds the Coulomb energy of the move plus the brake's form, by one form
  on the shells.
-/

open MeasureTheory Real Finset Numerics
open Jellium.Math Jellium.Kick Jellium.Growth Jellium.Dipoles
open Jellium.Sharp.Thin (difference energyDifference waveDifference combNorm combSq IsSpectrum)
open scoped Shortcuts

noncomputable section

namespace Jellium.Sharp.Brake

/-- All that the checker verifies about the lengths and the sources. -/
structure ThinnedChecks : Prop where
  thin : Thin.ThinChecks
  form : HasForm
  radius : 0 ≤ thin_brake_radius
  fall : min (move_rate 0 / 2) thin_rate ≤ brake_fall

/-- Partial wave `l` of the current, for wave number `j` and length `i`. The checker pads its table
of the last factor with zeros. -/
def currentWave (j l i : ℕ) : ℝ :=
  thin_fade j * (tipsWave (thin_length i) (thin_number j) l +
    ∑ m ∈ range (move_rows j), sharp_wave l (thin_length i * move_momentum m) / √(2 * l + 1) *
      if m < move_rows j then brake_drift_symbol j m l else 0)

theorem currentWave_eq (j l i : ℕ) :
    currentWave j l i =
      thin_fade j * (tipsWave (thin_length i) (thin_number j) l + driftWave j (thin_length i) l) :=
  congrArg _ <| congrArg _ <| sum_congr rfl fun _ hm => by rw [ite_eq_left (mem_range.1 hm)]

/-- The norm of the comb of our charges (0) or currents (1), at wave number `j`. -/
def ownNorm (s j : ℕ) : ℝ :=
  if s = 0 then Thin.own 1 j else
    combNorm (thin_current_degrees j) (currentWave j) (thin_current_error j)

/-- The norm of the other source, for length `i` and wave number `j`. It is a charge (0), a current
(1), the electron that hasn't moved (2), or a node of the stencil (3). -/
def otherNorm (i t j : ℕ) : ℝ :=
  if t = 0 then √(∑ l ∈ range (thin_degrees j), Thin.wave 1 j l i ^ 2) + Thin.waveError 1 j i
  else if t = 1 then
    √(∑ l ∈ range (thin_current_degrees j), currentWave j l i ^ 2) + thin_current_error j i
  else if t = 2 then 1 else if j = move_count then thin_source_size else √3 * thin_fade j

/-- The norm of the energy of our comb `s` with the other source `t`, which has length `i`. -/
def energyNorm (s t i : ℕ) : ℝ :=
  √(8 * Thin.spectralSum
    (((∑ n ∈ range thin_count, thin_gain n * thin_source_size) *
      (brake_tube_height * thin_source_size)) ^ 2)
    fun j => ownNorm s j * (thin_brake_weight (s + t % 2) j * otherNorm i t j))

/-- The energy of a source of kind `i` and length `d`, with one of kind `j` and length `e`. -/
def sourceEnergy (j : ℕ) (ρ : Charge) (e : ℝ) (i : ℕ) (σ : Charge) (d : ℝ) : ℂ :=
  coupling (weighedBy (brake_weight (i + j)) σ) ρ (onShells (correlation dataPhase) d e)

/-- The sum over the electron that hasn't moved, and over both sources of each shell. -/
def overSources (F : ℕ → Charge → ℝ → ℂ) : ℂ :=
  F 0 (fun _ _ => 1) 0 +
    ∑ a ∈ range shell_count, shell_volume a * ∑ i ∈ range 2, F i (source a i) (shell_length a)

namespace Site

/-- A function of the kind of a site, its exact transform and its length. -/
abbrev apply {X : Type} (t : Site) (F : ℕ → Charge → ℝ → X) : X := F t.kind (t.charge 0) t.length

/-- The weight of a site in the fine rule, less that for the shells. -/
@[simp] def weightDifference : Site → ℝ
  | some (.inr t) => thin_volume t.1
  | _ => 0

/-- What the shells miss of the energy of a site with our source `s`. -/
@[simp] def error (s : ℕ) : Site → ℝ
  | none => thin_point * energyNorm s 2 0
  | some (.inl a) => thin_felt a (energyNorm s 3 a)
  | some (.inr t) => thin_felt t.1 (energyNorm s t.2 t.1)

end Site

variable {ρ σ : Charge} {i j t : ℕ} {d e ε : ℝ}

theorem normLe_profile (h : IsCharge d ε ρ) (k : ℝ) : NormLe heightMeasure (ρ.profile k) ε :=
  .of_bound ((h.continuous.uncurry_right _).comp (by fun_prop)).aestronglyMeasurable
    (.of_forall fun _ => (h.tube _).norm_le _)

theorem sourceEnergy_comm : sourceEnergy j ρ e i σ d = sourceEnergy i σ d j ρ e := by
  rw [sourceEnergy,
    coupling_weighedBy_comm isCorrelation_data (isSymmetric_correlation isPhase_dataPhase),
    add_comm, sourceEnergy]

/-- The difference between the two rules for our length, as a mean over the axis of the other
dipole. -/
theorem difference_coupling (hσ : σ.Bdd) (hρ : ρ.Bdd) :
    (difference fun d => coupling (fun n => σ (d • n)) ρ (onShells (correlation dataPhase) d e)) =
      ∫ n, ∫ x, coulombHat x.2 *
        waveDifference (centred (e • n)) (fun y q => σ y q * ρ n (-q)) x ∂(𝕊).prod volume ∂𝕊 := by
  have all (n : Dir) := Thin.integrable_coulomb (σ := fun y q => σ y q * ρ n (-q)) (centred (e • n))
    (hσ.mul (hρ.comp fun p : Space × Space => (n.1, -p.2)))
  --> all : ∀ (n : Dir) (d : ℝ), Integrable (fun x => ↑(coulombHat x.2) * (correlationWave (centred (d • ↑x.1)) (centred (e • ↑n)) x.2 * (σ (d • ↑x.1) x.2 * ρ (↑n) (-x.2)))) (𝕊.prod volume)
  have pairs (d) := (integrable_coupling (ρ := fun n => σ (d • n))
    (hσ.comp fun p : Space × Space => (d • p.1, p.2)) hρ
    (isCorrelation_data.shells d e)).integral_prod_left.const_mul ((((2 * π) ^ 3)⁻¹ : ℝ) : ℂ)
  --> pairs : ∀ (d : ℝ), Integrable (fun x => ↑((2 * π) ^ 3)⁻¹ * ∫ (y : Space), ↑(coulombHat (x, y).2) * (σ (d • ↑(x, y).1.1) (x, y).2 * ρ (↑(x, y).1.2) (-(x, y).2)) * hat (onShells (correlation dataPhase) d e (↑(x, y).1.1, ↑(x, y).1.2)) (x, y).2) (𝕊.prod 𝕊)
  refine (congrArg _ (funext (integral_prod_symm _ <| pairs ·))).trans ?_
  --> ⊢ (difference fun x => ∫ (y : Dir), ∫ (x_1 : Dir), ↑((2 * π) ^ 3)⁻¹ * ∫ (y_1 : Space), ↑(coulombHat ((x_1, y), y_1).2) * (σ (x • ↑((x_1, y), y_1).1.1) ((x_1, y), y_1).2 * ρ (↑((x_1, y), y_1).1.2) (-((x_1, y), y_1).2)) * hat (onShells (correlation dataPhase) x e (↑((x_1, y), y_1).1.1, ↑((x_1, y), y_1).1.2)) ((x_1, y), y_1).2 ∂𝕊 ∂𝕊) = …
  rw [← (Thin.integral_difference (pairs · |>.integral_prod_right)).2]
  --> ⊢ ∫ (x : Dir), difference fun x_1 => ∫ (x_2 : Dir), ↑((2 * π) ^ 3)⁻¹ * ∫ (y : Space), ↑(coulombHat ((x_2, x), y).2) * (σ (x_1 • ↑((x_2, x), y).1.1) ((x_2, x), y).2 * ρ (↑((x_2, x), y).1.2) (-((x_2, x), y).2)) * hat (onShells (correlation dataPhase) x_1 e (↑((x_2, x), y).1.1, ↑((x_2, x), y).1.2)) ((x_2, x), y).2 ∂𝕊 ∂𝕊 = …
  simp only [waveDifference, ← Thin.difference_const_mul, (Thin.integral_difference (all _)).2,
    integral_prod _ (all _ _)]
  --> ⊢ ∫ (x : Dir), difference fun x_1 => ∫ (x_2 : Dir), ↑((2 * π) ^ 3)⁻¹ * ∫ (y : Space), ↑(coulombHat y) * (σ (x_1 • ↑x_2) y * ρ (↑x) (-y)) * hat (onShells (correlation dataPhase) x_1 e (↑x_2, ↑x)) y ∂𝕊 ∂𝕊 = ∫ (n : Dir), difference fun x => ∫ (x_1 : Dir), ∫ (y : Space), ↑(coulombHat y) * (correlationWave (centred (x • ↑x_1)) (centred (e • ↑n)) y * (σ (x • ↑x_1) y * ρ (↑n) (-y))) ∂𝕊 ∂𝕊
  unfold onShells
  --> ⊢ ∫ (x : Dir), difference fun x_1 => ∫ (x_2 : Dir), ↑((2 * π) ^ 3)⁻¹ * ∫ (y : Space), … * hat (fun r => correlation dataPhase ((r, r) + centred (x_1 • (↑x_2, ↑x).1)) (centred (e • (↑x_2, ↑x).2))) y ∂𝕊 ∂𝕊 = …
  simp only [← integral_const_mul, correlationWave, kernelOf]
  congr! 8; /-> x✝³ x✝¹ : Dir;  x✝ : Space  ⊢ ↑((2 * π) ^ 3)⁻¹ * (↑(coulombHat x✝) * (σ (x✝² • ↑x✝¹) x✝ * ρ (↑x✝³) (-x✝)) * hat (fun r => correlation dataPhase ((r, r) + centred (x✝² • ↑x✝¹)) (centred (e • ↑x✝³))) x✝) = ↑(coulombHat x✝) * (↑((2 * π) ^ 3)⁻¹ * hat (fun r => correlation dataPhase ((r, r) + centred (x✝² • ↑x✝¹)) (centred (e • ↑x✝³))) x✝ * (σ (x✝² • ↑x✝¹) x✝ * ρ (↑x✝³) (-x✝))) -/ ring

namespace ThinnedChecks

variable (H : ThinnedChecks) (s : ℕ)
include H

/-- One size serves for all the sources. -/
theorem isCharge :
    IsCharge thin_tube thin_source_size (stepSource 0 s) ∧
    ∀ t : Site, IsCharge thin_tube thin_source_size (t.charge 0) := by
  have E := H.form.toHasEnvelopes
  --> E : HasEnvelopes
  have mono {C σ} (h : IsCharge thin_tube C σ) (le : C ≤ thin_source_size := by
      simp [thin_source_size]) :=
    IsCharge.mk h.continuous (h.2 · |>.mono fun _ => le) h.invariant
  --> mono : ∀ {C : ℝ} {σ : Charge}, IsCharge thin_tube C σ → autoParam (C ≤ thin_source_size) isCharge._auto_1_1 → IsCharge thin_tube thin_source_size σ
  have dipole (s) : IsCharge thin_tube thin_source_size (stepSource 0 s) := by
    cases s; /-> ⊢ IsCharge thin_tube thin_source_size (stepSource 0 0) -/ exacts [mono H.thin.isCharge, mono (isCharge_flux E)]
  refine ⟨dipole s, ?_⟩
  --> ⊢ ∀ (t : Site), IsCharge thin_tube thin_source_size (Site.charge 0 t)
  rintro (_ | _ | _)
  --> ⊢ IsCharge thin_tube thin_source_size (Site.charge 0 none)
  exacts [mono ⟨continuous_const, fun _ => .const H.thin.tube_pos norm_one.le, fun _ _ _ => rfl⟩,
    mono (isCharge_nodeSource E), (dipole _).scale _]

/-- The partial waves of the current. The last node stands for all that follow, and has none. -/
theorem nearSeries_current (hi : i < thin_count) (j : ℕ) :
    letI J := min j move_count
    NearSeries (Charge.profile (fun n => stepSource 0 1 (thin_length i • n)) (thin_number j))
      (thin_current_degrees J) (currentWave J · i) (thin_current_error J i) := by
  obtain lt | ge := lt_or_ge j move_count
  --> lt : j < move_count
  · have near := H.form.nearSeries_flux (H.thin.length i hi) (lt.trans_le le_self_add)
    --> near : NearSeries (Charge.profile (fun n => Move.flux 0 dataMove (thin_length i • n)) (move_number j)) (brake_degrees j) (fun l => ↑(move_number j * rexp (-move_number j ^ 2) * (tipsWave (thin_length i) (move_number j) l + driftWave j (thin_length i) l))) (move_number j * rexp (-move_number j ^ 2) * (tipsError (thin_length i) (move_number j) (brake_degrees j) + brake_drift_error j))
    simp only [min_eq_left lt.le, thin_current_degrees, thin_current_error, lt.ne, ite_false,
      currentWave_eq]
    --> ⊢ NearSeries … (brake_degrees j) (fun x => ↑(thin_fade j * (tipsWave (thin_length i) (thin_number j) x + driftWave j (thin_length i) x))) (thin_fade j * (brake_tips_error (thin_length i) (thin_tip_norm i) (thin_slope i 0) (thin_slope i 1) (thin_number j) (brake_degrees j) + brake_drift_error j))
    rwa [move_number, ite_eq_left lt] at near
  --> ge : move_count ≤ j
  simpa [ge, thin_current_degrees, thin_current_error, NearSeries, zonalSum] using
    normLe_profile ((H.isCharge 1).1.scale _) _

/-- The norms of our comb at the sampled wave numbers control its integral over all of them. -/
theorem isSpectrum :
    IsSpectrum (combSq (stepSource 0 s))
      ((∑ n ∈ range thin_count, thin_gain n * thin_source_size) ^ 2) (ownNorm s) := by
  refine H.thin.isSpectrum_combSq (H.isCharge s).1 fun j => ?_
  --> j : ℕ
  --> ⊢ NormLe (Thin.route.prod 𝕊) (Thin.combed (stepSource 0 s) (thin_number j • ↑Dir.up)) (ownNorm s (min j move_count))
  cases s <;> refine H.thin.normLe_combed (H.isCharge _).1 fun i hi => ?_
  --> i : ℕ;  hi : i < thin_count
  --> ⊢ NearSeries (Charge.profile (fun n => stepSource 0 0 (thin_length i • n)) (thin_number j)) (thin_degrees (min j move_count)) (fun x => ↑(Thin.wave (↑1) (min j move_count) x i)) (Thin.waveError (↑1) (min j move_count) i)
  exacts [by simpa using! H.thin.nearSeries_charge hi j, H.nearSeries_current hi j]

/-- **The potential of a source is soft**, so we may use any bound for such potentials. -/
theorem norm_difference_le (hρ : IsCharge thin_tube thin_source_size ρ)
    (nodes : ∀ j,
      NormLe heightMeasure (ρ.profile (thin_number j)) (otherNorm i t (min j move_count)))
    (le : ∀ (n : Dir) G, Thin.IsSoft (stepSource 0 s) thin_source_size G
        (thin_tube ^ 2 / (4 * π) * (brake_tube_height * thin_source_size ^ 2)) (energyNorm s t i) →
      ‖energyDifference (centred (e • n)) (stepSource 0 s) G‖ ≤ ε) :
    ‖difference fun d => sourceEnergy (t % 2) ρ e s (fun n => stepSource 0 s (d • n)) d‖ ≤ ε := by
  obtain ⟨⟨hσ, -⟩, pos⟩ := And.intro (H.isCharge s) H.thin.tube_pos
  --> pos : 0 < thin_tube;  hσ : IsCharge thin_tube thin_source_size (stepSource 0 s)
  have height := H.form.height_nonneg thin_tube
  --> height : 0 ≤ brake_height thin_tube
  let g (n q : Space) := brake_weight (s + t % 2) ‖q‖ * ρ n (-q)
  let G (n q : Space) :=
    (brake_strength * brake_symbol (s + t % 2) ((s + t % 2) % 3) (‖q‖ ^ 2) : ℝ) * ρ n (-q)
  have same (n) : ∀ᵐ q, G n q = coulombHat q * g n q := (volume.ae_ne 0).mono fun q hq => by
    --> n q : Space;  hq : q ≠ 0  ⊢ G n q = ↑(coulombHat q) * g n q
    have : (‖q‖ : ℂ) ≠ 0 := by simpa
    push_cast [G, g, coulombHat, brake_weight]
    --> ⊢ ↑brake_strength * ↑(brake_symbol (s + t % 2) ((s + t % 2) % 3) (‖q‖ ^ 2)) * ρ n (-q) = 4 * ↑π / ↑‖q‖ ^ 2 * (↑‖q‖ ^ 2 / (4 * ↑π) * (↑brake_strength * ↑(brake_symbol (s + t % 2) ((s + t % 2) % 3) (‖q‖ ^ 2))) * ρ n (-q))
    field
  have _ (n) := hρ.continuous.uncurry_left n
  --> x✝ : ∀ (n : Space), Continuous (ρ n)
  have sampled (n : Dir) : Thin.Sampled (g n) (brake_tube_height * thin_source_size) fun j =>
      thin_brake_weight (s + t % 2) j * otherNorm i t j := by
    refine ⟨by fun_prop,
      ((H.form.tube_weight pos _).mono fun q =>
        mul_le_of_le_one_right height (gaussian_le_one (zero_le_one.trans H.form.fall) q)).mul
        (hρ.tube _).comp_neg,
      fun j => (((nodes j).comp (-n).measurePreserving_inner).const_mul
        (c := brake_weight (s + t % 2) (thin_number j)) ?_).congr fun ω => ?_⟩
    --> j : ℕ
    --> ⊢ ‖↑(brake_weight (s + t % 2) (thin_number j))‖ ≤ thin_brake_weight (s + t % 2) (min j move_count)
    · have ⟨_, _⟩ := H.thin.number_mem j
      --> left✝ : 0 < thin_number (min j move_count);  right✝ : thin_number (min j move_count) ≤ thin_number j
      rw [Complex.norm_real]
      --> ⊢ ‖brake_weight (s + t % 2) (thin_number j)‖ ≤ thin_brake_weight (s + t % 2) (min j move_count)
      refine iteInduction (fun _ => H.form.abs_weight_le _ (by gcongr)) fun _ => ?_
      --> x✝ : ¬min j move_count = move_count
      --> ⊢ ‖brake_weight (s + t % 2) (thin_number j)‖ ≤ |brake_node_weight (s + t % 2) (min j move_count)|
      rw [min_eq_left (by omega), brake_node_weight, move_number, ite_eq_left (by omega)]
      --> ⊢ ‖brake_weight (s + t % 2) (thin_number j)‖ ≤ |brake_weight (s + t % 2) (sharp_mid move_step j)|
      rfl
    --> j : ℕ;  ω : Dir
    --> ⊢ ↑(brake_weight (s + t % 2) (thin_number j)) * ρ.profile (thin_number j) (inner ℝ ↑(-n) ↑ω) = g (↑n) (thin_number j • ↑ω)
    · refine congrArg₂ _ (by rw [Dir.norm_smul, brake_weight_abs]) (.symm ?_)
      --> ⊢ ρ (↑n) (-(thin_number j • ↑ω)) = ρ.profile (thin_number j) (inner ℝ ↑(-n) ↑ω)
      simpa [real_inner_comm] using eq_profile_of_map hρ.invariant n (-ω) 1 (thin_number j)
  -- For each axis of that source, the difference is what the shells miss in its potential.
  refine ((congrArg _ (difference_coupling (σ := weighedBy _ (stepSource 0 s))
    (bdd_weighedBy (H.form.isBdd_weight _) hσ.bdd) hρ.bdd)).trans_le (norm_mean_le fun n =>
      le_of_eq_of_le (congrArg _ ?_)
        (le n (G n) ⟨hσ, by unfold G brake_symbol; fun_prop, fun x => ?_,
          (H.thin.hasNorm (H.isSpectrum s) (sampled n) (.inl (by simp))).potential (same n)⟩)))
  --> n : Dir
  --> ⊢ ∫ (x : Dir × Space), ↑(coulombHat x.2) * waveDifference (centred (e • ↑n)) (fun y q => weighedBy (brake_weight (s + t % 2)) (stepSource 0 s) y q * ρ (↑n) (-q)) x ∂𝕊.prod volume = energyDifference (centred (e • ↑n)) (stepSource 0 s) (G ↑n)
  · simp only [(Thin.energyDifference_coulomb hσ.bdd (sampled n).tube (same n) _).2,
      Thin.distantDifference, difference, stepSource_neutral, mul_zero, integral_zero,
      sum_const_zero, add_zero, waveDifference, mul_sum, sum_mul, weighedBy, g]
    congr! 3; /-> x✝¹ : Dir × Space;  a✝ : x✝ ∈ range thin_count  ⊢ (long) -/ ring
  --> n : Dir;  x : Space
  --> ⊢ Tube thin_tube (fun x => 4 * π / thin_tube ^ 2 * (thin_tube ^ 2 / (4 * π) * (brake_tube_height * thin_source_size ^ 2)) * Thin.envelope x) fun q => G (↑n) q * stepSource 0 s x q
  have tube := ((H.form.tube_symbol pos (s + t % 2) zero_le_one).mul (hρ.tube n).comp_neg).mul
    (hσ.tube x)
  --> tube : Tube thin_tube (fun x => brake_height thin_tube * gaussian brake_fall x * thin_source_size * thin_source_size) fun x_1 => ↑((‖x_1‖ ^ 2) ^ 0 * (brake_strength * brake_symbol (s + t % 2) ((s + t % 2) % 3) (‖x_1‖ ^ 2))) * ρ (↑n) (-x_1) * stepSource 0 s x x_1
  simp only [pow_zero, one_mul] at tube
  --> tube : Tube thin_tube … fun x_1 => ↑… * ρ (↑n) (-x_1) * stepSource 0 s x x_1
  refine tube.mono fun q => ?_
  --> q : Space
  --> ⊢ brake_height thin_tube * gaussian brake_fall q * thin_source_size * thin_source_size ≤ … * Thin.envelope q
  have wider : gaussian brake_fall q ≤ Thin.envelope q := by
    unfold Thin.envelope gaussian; /-> ⊢ rexp (-brake_fall * ‖q‖ ^ 2) ≤ rexp (-min (move_rate 0 / 2) thin_rate * ‖q‖ ^ 2) -/ grw [H.fall]
  rw [show brake_tube_height = brake_height thin_tube from rfl]
  --> ⊢ … ≤ 4 * π / thin_tube ^ 2 * (thin_tube ^ 2 / (4 * π) * (brake_height thin_tube * thin_source_size ^ 2)) * Thin.envelope q
  linear_combination (norm := exact le_of_eq (by field))
    brake_height thin_tube * thin_source_size ^ 2 * wider

/-- What the shells miss, for each site. The electron that hasn't moved has a better bound, since
its dipole is a point. -/
theorem norm_difference_le_error (t : Site) :
    ‖difference fun d => t.apply sourceEnergy s (fun n => stepSource 0 s (d • n)) d‖ ≤
      t.error s := by
  have key {i u e ε} :=
    H.norm_difference_le (i := i) (t := u) (e := e) (ε := ε) s ((H.isCharge s).2 t)
  obtain _ | a | ⟨i, t⟩ := t
  --> ⊢ ‖difference fun d => Site.apply none sourceEnergy s (fun n => stepSource 0 s (d • n)) d‖ ≤ Site.error s none
  · refine key (u := 2) (i := 0)
      (fun _ => .of_bound aestronglyMeasurable_const (.of_forall fun _ => norm_one.le))
      fun _ _ soft => ?_
    --> x✝¹ : Dir;  x✝ : Space → ℂ
    --> soft : Thin.IsSoft (stepSource 0 s) thin_source_size x✝ (thin_tube ^ 2 / (4 * π) * (brake_tube_height * thin_source_size ^ 2)) (energyNorm s 2 0)
    --> ⊢ ‖energyDifference (centred (Site.length none • ↑x✝¹)) (stepSource 0 s) x✝‖ ≤ Site.error s none
    simpa [centred_zero] using (H.thin.norm_energyDifference_le_wide soft (by simp) 0).2
  --> a : Fin shell_count
  --> ⊢ ‖difference fun d => Site.apply (some (Sum.inl a)) sourceEnergy s (fun n => stepSource 0 s (d • n)) d‖ ≤ Site.error s (some (Sum.inl a))
  · refine key (u := 3) (fun j => iteInduction (fun _ => normLe_profile ((H.isCharge s).2 _) _)
        (c := min j move_count = move_count) fun _ => (nearSeries_node _ one_lt_two).normLe.mono ?_)
      fun n _ soft => H.thin.norm_energyDifference_le soft
        (by simpa [thin_length] using H.thin.ofClass (a.2.trans_le le_self_add) n) H.radius
    --> j : ℕ;  x✝ : ¬min j move_count = move_count
    --> ⊢ √(∑ l ∈ range 2, ‖↑(if l = 1 then -√3 * (thin_number j * rexp (-thin_number j ^ 2)) else 0)‖ ^ 2) + 0 ≤ √3 * thin_fade (min j move_count)
    have : 0 < thin_number j := midNode_pos H.thin.step_pos j
    simp only [Complex.norm_real]
    --> ⊢ √(∑ x ∈ range 2, ‖if x = 1 then … else 0‖ ^ 2) + 0 ≤ √3 * thin_fade (min j move_count)
    simp [show j ≤ move_count by omega, thin_fade, sqrt_sq_eq_abs, abs_of_pos, this]
  --> i : Fin thin_count;  t : Fin 2
  --> ⊢ ‖difference fun d => Site.apply (some (Sum.inr (i, t))) sourceEnergy s (fun n => stepSource 0 s (d • n)) d‖ ≤ Site.error s (some (Sum.inr (i, t)))
  rw [Site.apply, Site.kind, ← Nat.mod_eq_of_lt t.2]
  --> ⊢ ‖difference fun d => sourceEnergy (↑t % 2) (Site.charge 0 (some (Sum.inr (i, t)))) (Site.length (some (Sum.inr (i, t)))) s (fun n => stepSource 0 s (d • n)) d‖ ≤ …
  refine key (fun j => ?_) fun n _ soft =>
    H.thin.norm_energyDifference_le soft (H.thin.ofClass i.2 n) H.radius
  --> j : ℕ
  --> ⊢ NormLe heightMeasure (….profile (thin_number j)) (otherNorm (↑(i, t).1) (↑t) (min j move_count))
  fin_cases t
  --> ⊢ NormLe heightMeasure ((Site.charge 0 (some (Sum.inr (i, (fun i => i) ⟨0, ⋯⟩)))).profile (thin_number j)) (otherNorm (↑(i, (fun i => i) ⟨0, ⋯⟩).1) (↑((fun i => i) ⟨0, ⋯⟩)) (min j move_count))
  exacts [(H.thin.nearSeries_charge i.2 j).normLe.mono (by simp [otherNorm]),
    (H.nearSeries_current i.2 j).normLe.mono (by simp [otherNorm])]

variable (volumes : ∀ a < shell_count, 0 < shell_volume a)
include volumes

/-- Each node of the stencil joins the current of its shell. -/
theorem sum_sites (hρ : ρ.Bdd) :
    ∑ s : Site, (s.mass - s.weightDifference : ℝ) * s.apply (sourceEnergy j ρ e) =
      overSources (sourceEnergy j ρ e) := by
  have weighed (s : Site) := bdd_weighedBy (H.form.isBdd_weight (1 + j)) ((H.isCharge 0).2 s).bdd
  --> weighed : ∀ (s : Site), (weighedBy (brake_weight (1 + j)) (Site.charge 0 s)).Bdd
  rw [Fintype.sum_option, Fintype.sum_sum_type, Fintype.sum_prod_type, overSources, sum_range]
  refine congrArg₂ _ (by simp [Site.apply]) <| (congrArg _ (Fin.sum_trunc _ (by simp))).trans <|
    sum_add_distrib.symm.trans (sum_congr rfl fun a _ => ?_)
  --> a : Fin shell_count;  x✝ : a ∈ univ  ⊢ (long)
  have split := add_coupling
    (σ := fun n q =>
      (brake_stencil a / shell_volume a : ℝ) * weighedBy (brake_weight (1 + j)) nodeSource n q)
    (weighed (some (.inr (a.castAdd _, 1)))) (.mul (.const _) (weighed (some (.inl a)))) hρ
    (isCorrelation_data.shells (shell_length a) e)
  rw [mul_coupling] at split
  have : (shell_volume a : ℂ) ≠ 0 := mod_cast (volumes a a.2).ne'
  rw [sum_range_succ, sourceEnergy, ← show _ =
      coupling (weighedBy (brake_weight (1 + j)) (source a 1)) ρ (onShells _ (shell_length a) e)
    from split.symm.trans (by congr! 3; simp [weighedBy, source, stepSource, thin_length]; /-> x✝¹ x✝ : Space  ⊢ ↑(brake_weight (1 + j) ‖x✝‖) * Move.flux 0 dataMove (shell_length ↑a • x✝¹) x✝ + ↑(brake_stencil ↑a) / ↑(shell_volume ↑a) * (↑(brake_weight (1 + j) ‖x✝‖) * nodeSource x✝¹ x✝) = ↑(brake_weight (1 + j) ‖x✝‖) * (Move.flux 0 dataMove (shell_length ↑a • x✝¹) x✝ + ↑(brake_stencil ↑a) / ↑(shell_volume ↑a) * nodeSource x✝¹ x✝) -/ ring)]
  simp [Site.apply, sourceEnergy, thin_length, thin_volume, stepSource, Move.ofLength.eq_unfold]
  field

/-- **The shells give nearly the energy of the fine rule.** -/
theorem norm_siteEnergy_sub_le :
    ‖siteEnergy 0 - overSources (overSources <| sourceEnergy · · ·)‖ ≤
      thin_error - Thin.coulombError := by
  rw [le_sub_iff_add_le']
  --> ⊢ Thin.coulombError + … ≤ thin_error
  refine add_le_add le_rfl (iteInduction (fun off => ?_) fun _ => ?_)
  --> off : brake_strength = 0
  --> ⊢ ‖siteEnergy 0 - overSources fun x1 x2 x3 => overSources (sourceEnergy x1 x2 x3)‖ ≤ 0
  · simp [siteEnergy, overSources, sourceEnergy, coupling, interaction, weighedBy, brake_weight,
      off]
  --> x✝ : ¬brake_strength = 0  ⊢ (long)
  have shells : overSources (overSources <| sourceEnergy · · ·) =
      ∑ t : Site, (t.mass - t.weightDifference : ℝ) *
        ∑ s : Site, (s.mass - s.weightDifference : ℝ) * s.apply (t.apply sourceEnergy) := by
    conv_rhs =>
      --> | ∑ t, ↑(t.mass - t.weightDifference) * ∑ s, ↑(s.mass - s.weightDifference) * s.apply (t.apply sourceEnergy)
      simp only [Site.apply.eq_1 _ sourceEnergy, H.sum_sites volumes ((H.isCharge 0).2 _).bdd]
    --> ⊢ … = ∑ x, ↑(x.mass - x.weightDifference) * overSources (sourceEnergy x.kind (Site.charge 0 x) x.length)
    rw [overSources, ← H.sum_sites volumes (.const 1)]
    --> ⊢ ∑ s, ↑(s.mass - s.weightDifference) * s.apply (sourceEnergy 0 (fun x x_1 => 1) 0) + ∑ a ∈ range shell_count, ↑(shell_volume a) * ∑ i ∈ range 2, overSources (sourceEnergy i (source a i) (shell_length a)) = …
    simp only [← H.sum_sites volumes (H.form.isForm.bdd ..)]
    --> ⊢ … + ∑ x ∈ range shell_count, ↑(shell_volume x) * ∑ x_1 ∈ range 2, ∑ s, ↑(s.mass - s.weightDifference) * s.apply (sourceEnergy x_1 (source x x_1) (shell_length x)) = …
    simp only [overSources, mul_add, sum_add_distrib, mul_sum, sum_comm (t := univ), Site.apply,
      sourceEnergy_comm (ρ := Site.charge _ _), mul_left_comm]
  -- The difference of the squared rules is their sum times their difference.
  have squares (P : Site → Site → ℂ) (comm : ∀ s t, P s t = P t s) :
      ∑ s, ∑ t, (s.mass * t.mass : ℝ) * P s t -
          ∑ t, (t.mass - t.weightDifference : ℝ) * ∑ s, (s.mass - s.weightDifference : ℝ) * P s t =
        ∑ t, (2 * t.mass - t.weightDifference : ℝ) * ∑ s, s.weightDifference * P s t := by
    refine add_right_cancel (b := ∑ s, ∑ t, s.mass * t.weightDifference * P s t) ?_
    --> ⊢ … + ∑ s, ∑ t, ↑s.mass * ↑t.weightDifference * P s t = … + ∑ s, ∑ t, ↑s.mass * ↑t.weightDifference * P s t
    conv_rhs => rw [sum_comm]
    --> ⊢ … = … + ∑ y, ∑ x, ↑x.mass * ↑y.weightDifference * P x y
    simp only [mul_sum, ← sum_sub_distrib, ← sum_add_distrib]
    --> ⊢ ∑ x, ∑ x_1, (↑(x.mass * x_1.mass) * P x x_1 - ↑(x.mass - x.weightDifference) * (↑(x_1.mass - x_1.weightDifference) * P x_1 x) + ↑x.mass * ↑x_1.weightDifference * P x x_1) = ∑ x, ∑ x_1, (↑(2 * x.mass - x.weightDifference) * (↑x_1.weightDifference * P x_1 x) + ↑x_1.mass * ↑x.weightDifference * P x_1 x)
    congr! 2; push_cast [comm]; /-> x✝¹ : Site;  a✝¹ : x✝¹ ∈ univ;  x✝ : Site;  a✝ : x✝ ∈ univ  ⊢ ↑x✝¹.mass * ↑x✝.mass * P x✝¹ x✝ - (↑x✝¹.mass - ↑x✝¹.weightDifference) * ((↑x✝.mass - ↑x✝.weightDifference) * P x✝¹ x✝) + ↑x✝¹.mass * ↑x✝.weightDifference * P x✝¹ x✝ = (2 * ↑x✝¹.mass - ↑x✝¹.weightDifference) * (↑x✝.weightDifference * P x✝¹ x✝) + ↑x✝.mass * ↑x✝¹.weightDifference * P x✝¹ x✝ -/ ring
  have each (t : Site) : ‖∑ s : Site, s.weightDifference * s.apply (t.apply sourceEnergy)‖ ≤
      ∑ s ∈ range 2, t.error s :=
    le_of_eq_of_le (by simp [Fintype.sum_prod_type_right, difference, sum_range, Site.apply])
      (norm_sum_le_of_le _ fun s _ => H.norm_difference_le_error s t)
  have sign (i) : |2 * (if i < shell_count then 0 else thin_volume i) - thin_volume i| =
      |thin_volume i| := by grind
  rw [shells]
  refine (congrArg _
    (squares (·.apply <| ·.apply sourceEnergy) fun _ _ => sourceEnergy_comm)).trans_le ?_
  grw [norm_sum_le_of_le _ fun t _ => norm_mul_le_of_le (Complex.norm_real _).le (each t),
    sum_congr rfl fun _ _ => mul_sum .., sum_comm]
  refine sum_le_sum fun s _ => show _ ≤ 2 * (thin_point * energyNorm s 2 0) +
      (∑ a ∈ range shell_count, 2 * |brake_stencil a| * thin_felt a (energyNorm s 3 a) +
        ∑ i ∈ range thin_count, ∑ t ∈ range 2, |thin_volume i| * thin_felt i (energyNorm s t i)) by
    simp [Fintype.sum_prod_type, sum_range, sign, -mul_ite]

/-- **The Coulomb energy of the move and the brake's form, as one form on the shells.** -/
theorem energy_le :
    letI Γ := correlation dataPhase
    dataMove.movedEnergy Γ + (siteEnergy 0).re ≤
      formFree (brake_weight 0) Γ + 2 * formPoints source brake_metric Γ +
        formShells source brake_metric Γ + (length_error + thin_error) := by
  have near := (Complex.re_le_norm _).trans (H.norm_siteEnergy_sub_le volumes)
  --> near : (siteEnergy 0 - overSources fun x1 x2 x3 => overSources (sourceEnergy x1 x2 x3)).re ≤ thin_error - Thin.coulombError
  simp only [overSources] at near
  simp +singlePass only [sourceEnergy_comm (ρ := source _ _)] at near
  grw [H.thin.movedEnergy_le, H.form.formPoints_metric isCorrelation_data,
    H.form.formShells_metric isCorrelation_data]
  simp [sourceEnergy, formFree, formPoints, formShells, formPair, sum_range_succ, mul_add,
    sum_add_distrib] at near ⊢
  linarith

end ThinnedChecks

end Jellium.Sharp.Brake

end

end Jellium.Upper.Sharp.Brake.Thinned

section Jellium.Upper.Sharp.Brake.Main

/-!
# The upper bound with a brake

`Upper/Brake` bounds the cost of the brake by a constant, plus a quadratic form in the density and
the current. The constant joins the kinetic energy, and the form joins the Coulomb energy. But the
form scales like `kF²`, and the Coulomb energy like `kF`. So we apply only the part
`brake_strength / kF` of the brake, which makes their ratio that of the certificate.

## This folder

We evaluate that form for the state of the certificate.

* `Rows`, `Design` and `Speed` verify the form and the risk of crowds. `Weight` and `Metric` show
  that its sum with the Coulomb energy is positive.
* `Source` and `Link` write it as an integral over two dipoles. `Slope`, `Cell` and `Mass` bound the
  integrand at complex lengths, so that `Rule` can replace the integral by a finite sum.
* `Fourier` takes that sum to wave vectors, and `Thinned` reduces it to the shells.
* `Current`, `Wave` and `Soft` hand the currents of the shells to the rest of the proof, which
  treats them as a second kind of charge.

The result is `BrakeChecks.not_isLowerBound`.
-/

open MeasureTheory Real Numerics Jellium.Math Jellium.Kick Jellium.Growth Jellium.Dipoles
open Jellium.Brake (moved pairIntegral)
open scoped Shortcuts

namespace Jellium.Sharp.Brake

/-- All that the checker verifies about the brake, apart from the energy of its form. -/
structure BrakeChecks : Prop extends RuleChecks, RiskChecks where
  thinned : ThinnedChecks
  speed : SpeedChecks

/-- The two spins contribute equally to the density matrix. -/
theorem sum_moved (A B : Dipole) :
    letI W := dataMove.isSymbol.weight
    ∑ σ, ∑ τ, moved W (kickedGamma₂ (fun _ => 1) (bySpins dataPhase) σ τ) A B =
      (2 * ν ^ 2) • moved W realJoint A B := by
  have density : (ν : ℂ) ≠ 0 := mod_cast ν_pos.ne'
  have single (σ A) : kickedGamma₁ (fun _ => 1) (bySpins dataPhase) σ A =
      ν * coherence dataPhase A := by
    rw [coherence, mul_div_cancel₀ _ density]; /-> ⊢ kickedGamma₁ (fun x => 1) (bySpins dataPhase) σ A = kickedGamma₁ (fun x => 1) (bySpins dataPhase) true A -/ cases σ <;> rfl
  --> single : ∀ (σ : Bool) (A : Dipole), kickedGamma₁ (fun x => 1) (bySpins dataPhase) σ A = ↑ν * coherence dataPhase A
  choose C h using exists_isClustered_bySpins isPhase_dataPhase
  --> C : Bool → Bool → ℝ
  --> h : ∀ (σ τ : Bool), IsClustered volume (C σ τ) (kickedConnected (fun x => 1) (bySpins dataPhase) σ τ)
  have bdd (τ) : IsBdd fun p : Dipole × Dipole =>
      kickedGamma₂ (fun _ => 1) (bySpins dataPhase) true τ p.1 p.2 := by
    convert (IsBdd.mk (h true τ).measurable ⟨_, fun _ => (h true τ).norm_le _ _⟩).add
      ((isUniform_realJoint.isBdd.sub isCorrelation_data.isBdd).mul (.const (ν ^ 2 / 2))) using 2
    --> x✝ : Dipole × Dipole
    --> ⊢ kickedGamma₂ (fun x => 1) (bySpins dataPhase) true τ x✝.1 x✝.2 = kickedConnected (fun x => 1) (bySpins dataPhase) true τ x✝.1 x✝.2 + (realJoint x✝.1 x✝.2 - correlation dataPhase x✝.1 x✝.2) * (↑ν ^ 2 / 2)
    simp only [realJoint, joint_ofDipole, kickedConnected, single]
    --> ⊢ … = kickedGamma₂ (fun x => 1) (bySpins dataPhase) true τ x✝.1 x✝.2 - ↑ν * coherence dataPhase x✝.1 * (↑ν * coherence dataPhase x✝.2) + (correlation dataPhase x✝.1 x✝.2 + 2 * (coherence dataPhase x✝.1 * coherence dataPhase x✝.2) - correlation dataPhase x✝.1 x✝.2) * (↑ν ^ 2 / 2)
    ring
  --> bdd : ∀ (τ : Bool), IsBdd fun p => kickedGamma₂ (fun x => 1) (bySpins dataPhase) true τ p.1 p.2
  have flip (τ) : kickedGamma₂ (fun _ => 1) (bySpins dataPhase) false τ =
      kickedGamma₂ (fun _ => 1) (bySpins dataPhase) true !τ := by
    cases τ <;> rfl
  --> flip : ∀ (τ : Bool), kickedGamma₂ (fun x => 1) (bySpins dataPhase) false τ = kickedGamma₂ (fun x => 1) (bySpins dataPhase) true !τ
  have mean : IsAverage fun f => moved dataMove.isSymbol.weight (fun A B => f (A, B)) A B :=
    (isAverage_move.prod isAverage_move).comp fun p => (A - p.1, B - p.2)
  have key := (mean.map_add (bdd true) (bdd false)).symm.trans (.trans (by
      --> ⊢ moved ⋯.weight (fun A B => (fun x => kickedGamma₂ (fun x => 1) (bySpins dataPhase) true true x.1 x.2 + kickedGamma₂ (fun x => 1) (bySpins dataPhase) true false x.1 x.2) (A, B)) A B = moved ⋯.weight (fun A B => (fun x => ↑ν ^ 2 * realJoint x.1 x.2) (A, B)) A B
      simp only [realJoint, joint_ofDipole, correlation, Fintype.sum_bool, kickedConnected, single]
      congr! 3; field)
    (mean.map_const_mul isUniform_realJoint.isBdd (ν ^ 2)))
  --> key : moved ⋯.weight (fun A B => (fun p => kickedGamma₂ (fun x => 1) (bySpins dataPhase) true true p.1 p.2) (A, B)) A B + moved ⋯.weight (fun A B => (fun p => kickedGamma₂ (fun x => 1) (bySpins dataPhase) true false p.1 p.2) (A, B)) A B = ↑ν ^ 2 * moved ⋯.weight (fun A B => (fun p => realJoint p.1 p.2) (A, B)) A B
  simp [flip]
  --> ⊢ moved ⋯.weight (kickedGamma₂ (fun x => 1) (bySpins dataPhase) true true) A B + moved ⋯.weight (kickedGamma₂ (fun x => 1) (bySpins dataPhase) true false) A B + (moved ⋯.weight (kickedGamma₂ (fun x => 1) (bySpins dataPhase) true false) A B + moved ⋯.weight (kickedGamma₂ (fun x => 1) (bySpins dataPhase) true true) A B) = 2 * ↑ν ^ 2 * moved ⋯.weight realJoint A B
  linear_combination 2 * key

/-- **The kick, the move and the brake give an upper bound.** Here `k y` is the Fermi momentum
of a sea that holds the fraction `y` of the electrons. A brake needs equal seas, whose Fermi
momentum is at least its strength. -/
theorem BrakeChecks.not_isLowerBound (H : BrakeChecks) {e : Fin 3 → Space} {up : ℕ → ℕ} {k : ℝ → ℝ}
    {x b t v : ℝ} (he : 0 < cellVolume e) (hup : HasFraction up x)
    (spins : x = 1 / 2 ∨ dataPhase 1 = 0)
    (brake : brake_strength = 0 ∨ x = 1 / 2 ∧ brake_strength ≤ k (1 / 2))
    (hk : ∀ y ≥ 0, k y ^ 3 = 6 * π ^ 2 * y / cellVolume e) (ht : kickEnergy dataPhase ≤ t)
    (hv : dataMove.movedEnergy (correlation dataPhase) + (siteEnergy 0).re ≤ v)
    (hb :
      letI energy (y) := y * (k y ^ 2 * (3 / 10 + t) +
        k y * (v / (12 * π ^ 2) - 3 / (4 * π) +
          brake_strength * (brake_own (3 / 10 + t) + brake_length_error / (12 * π ^ 2))))
      energy x + energy (1 - x) < b) : ¬IsLowerBound e up b := by
  -- Without a brake, this is the theorem for the kick and the move alone.
  obtain off | on := H.strength_nonneg.eq_or_lt'
  --> off : brake_strength = 0
  · refine not_isLowerBound_moved (v := v) isPhase_dataPhase dataMove he hup spins hk ht ?_
      (by simpa [off] using hb)
    --> ⊢ dataMove.movedEnergy (correlation dataPhase) ≤ v
    simpa [siteEnergy, coupling, interaction, weighedBy, brake_weight, off] using hv
  -- Otherwise the seas are equal, and we take their Fermi momentum as the unit.
  --> on : 0 < brake_strength
  obtain ⟨⟨rfl, part⟩, R⟩ := And.intro (brake.resolve_left on.ne') H.toRiskChecks
  --> R : RiskChecks;  part : brake_strength ≤ k (1 / 2);  hup : HasFraction up (1 / 2)
  --> spins : 1 / 2 = 1 / 2 ∨ dataPhase 1 = 0
  --> brake : brake_strength = 0 ∨ 1 / 2 = 1 / 2 ∧ brake_strength ≤ k (1 / 2)
  --> hb : … (1 / 2) + … (1 - 1 / 2) < b
  have pos := on.trans_le part
  --> pos : 0 < k (1 / 2)
  have volume : cellVolume (k (1 / 2) • e) = 3 * π ^ 2 := by
    rw [cellVolume_smul pos, hk _ hup.nonneg]; /-> ⊢ 6 * π ^ 2 * (1 / 2) / cellVolume e * cellVolume e = 3 * π ^ 2 -/ field
  have density : brake_density = (cellVolume (k (1 / 2) • e))⁻¹ := by
    rw [volume, brake_density, one_div]
  have both := hup.isPolarisation (kF := fun _ => 1) (volume.trans_gt (by positivity))
    fun σ => by rw [volume, sub_half, Bool.cond_self]; /-> σ : Bool  ⊢ 1 ^ 3 = 6 * π ^ 2 * (1 / 2) / (3 * π ^ 2) -/ field
  --> both : IsPolarisation (k (1 / 2) • e) (fun σ n => bif σ then up n else n ^ 3 - up n) fun x => 1
  obtain ⟨_, hops, speed⟩ := H.speed.exists_hops H.thinned.form.toEnvelopeChecks
  --> w✝ : Brake.Kernel;  hops : Brake.Generates w✝ dataMove.symbol
  --> speed : ∫ (r : Space), ‖r‖ ^ 2 * w✝ r ^ 2 ≤ brake_speed
  refine Brake.not_isLowerBound_braked dataMove.isSymbol hops (x := brake_strength / k (1 / 2))
    (t := 3 / 10 + t)
    (b := ((siteEnergy 0).re / brake_strength + 2 * brake_symbol 0 0 0 + brake_length_error) /
      (12 * π ^ 2)) pos
    ⟨by positivity, (div_le_one pos).2 part⟩ both (isJastrow_bySpins isPhase_dataPhase)
    (density ▸ R.admits) ?_ (fun b hb => ?_) (R.risk_le volume speed) (hb.trans_le' ?_)
  --> ⊢ cellVolume (k (1 / 2) • e) * (∑ s, 1 ^ 5 / (20 * π ^ 2) + kickedKinetic (fun x => 1) (bySpins dataPhase)) ≤ 3 / 10 + t
  · grw [volume, ← ht, kickEnergy, Fintype.sum_bool]; /-> ⊢ 3 * π ^ 2 * (1 ^ 5 / (20 * π ^ 2) + 1 ^ 5 / (20 * π ^ 2) + …) ≤ 3 / 10 + 3 * π ^ 2 * kickedKinetic (fun x => 1) (bySpins dataPhase) -/ exact le_of_eq (by field)
  --> hb✝ : (fun y => y * (k y ^ 2 * (3 / 10 + t) + k y * (v / (12 * π ^ 2) - 3 / (4 * π) + brake_strength * (brake_own (3 / 10 + t) + brake_length_error / (12 * π ^ 2))))) (1 / 2) + (fun y => y * (k y ^ 2 * (3 / 10 + t) + k y * (v / (12 * π ^ 2) - 3 / (4 * π) + brake_strength * (brake_own (3 / 10 + t) + brake_length_error / (12 * π ^ 2))))) (1 - 1 / 2) < b✝
  --> hb : b > ((siteEnergy 0).re / brake_strength + 2 * brake_symbol 0 0 0 + brake_length_error) / (12 * π ^ 2)
  --> ⊢ ∃ᶠ (step : ℝ) in nhdsWithin 0 (Set.Ioi 0), dataForm.value (pairIntegral fun A B => cellVolume (k (1 / 2) • e) • ∑ σ, ∑ τ, moved ⋯.weight (kickedGamma₂ (fun x => 1) (bySpins dataPhase) σ τ) A B) step ≤ b
  · -- The pairs' part of the form is linear in the density matrix and in the kernels.
    rw [gt_iff_lt, div_lt_iff₀ (by positivity), ← lt_sub_iff_add_lt, ← lt_sub_iff_add_lt,
      div_lt_iff₀' on] at hb
    --> hb : (siteEnergy 0).re < brake_strength * (b * (12 * π ^ 2) - brake_length_error - 2 * brake_symbol 0 0 0)
    refine (H.frequently_value_le H.thinned.form.toHasEnvelopes hb).mono fun h le =>
      ((div_le_iff₀ (by positivity)).2 le).trans_eq' ?_
    --> h : ℝ
    --> le : Brake.Form.value (fun x => row (↑x) 0) (pairIntegral (moved ⋯.weight realJoint)) h ≤ b * (12 * π ^ 2)
    --> ⊢ Brake.Form.value (fun x => row (↑x) 0) (pairIntegral (moved ⋯.weight realJoint)) h / (12 * π ^ 2) = dataForm.value … h
    have linear (c d : ℝ) (Γ : Dipole → Dipole → ℂ) (z s s' k) :
        pairIntegral (fun A B => c • Γ A B) z s s' (d • k) = c * d * pairIntegral Γ z s s' k := by
      simp only [pairIntegral, inner_smul_right, ← integral_const_mul]; congr! 2; simp; /-> ⊢ c * ((Γ ((x✝, x✝) + centred (-s)) (centred s')).re * z.re + (Γ ((x✝, x✝) + centred (-s)) (centred s')).im * z.im) * (d * k x✝) = c * d * (((Γ ((x✝, x✝) + centred (-s)) (centred s')).re * z.re + (Γ ((x✝, x✝) + centred (-s)) (centred s')).im * z.im) * k x✝) -/ ring
    simp only [sum_moved, smul_smul, Brake.Form.value, dataForm, map_smul, linear]
    simp only [Brake.centralDiff, Fin.sum_univ_three, smul_eq_mul, volume, ν_eq]
    generalize (2 * h)⁻¹ = c; /-> c : ℝ  ⊢ (long) -/ field
  -- The background cancels the uncorrelated part of the pairs.
  have mass : ∫ r, dataForm 0 r = 2⁻¹ * brake_symbol 0 0 0 := by
    simpa [dataForm, integral_const_mul, Brake.symbol_apply, hat, fourierWave,
        integral_complex_ofReal] using
      H.symbol_row 0 zero_le_two 0
  beta_reduce
  rw [← density, R.bound_eq, volume, mul_assoc (k _),
    kickedPotential_eq_movedEnergy isPhase_dataPhase, mass, brake_density]
  grw [sub_half, ← hv]
  exact le_of_eq (by field)

end Jellium.Sharp.Brake

end Jellium.Upper.Sharp.Brake.Main

section Jellium.Upper.Sharp.Brake.Soft

/-!
# The brake on the grid

The grid sums the remainder of the correlation against the energy of two dipoles. Ewald's splitting
gives that energy a singular part, between the tips, and a *soft* one. What the brake adds is smooth
and decays exponentially. So it joins the soft part (`shellSoft`), and the nodes of the grid only
see another table of the energy.

## Main statements

* `HasPairs.formPair_eq` is Ewald's identity, with the brake.
* `HasPairs.norm_shellSoft_sub_le` writes the soft energy as a finite sum of waves.
* `HasPairs.norm_inSpace_le` bounds what the brake adds beyond the grid.
-/

open MeasureTheory Real Finset Numerics Jellium.Math Jellium.Kick Jellium.Dipoles
open scoped Shortcuts ComplexConjugate RealInnerProductSpace

noncomputable section

namespace Jellium.Sharp.Brake

variable (σ : ℝ) (a b : ℕ) (n m : Space)

/-- The transform of the brake's energy, for dipoles of two shells with the axes `n` and
`m`. -/
def brakeProduct (q : Space) : ℂ :=
  ∑ i ∈ range 2, ∑ j ∈ range 2, source a i n q * source b j m (-q) *
    (brake_strength * brake_symbol (i + j) ((i + j) % 3) (‖q‖ ^ 2) : ℝ)

/-- The brake's energy plus the soft Coulomb energy, of two dipoles whose middles are `r` apart.
Ewald's Gaussian has the width `σ`. -/
def shellSoft (r : Space) : ℂ :=
  dataMove.softEnergy σ (shell_length a • n) (shell_length b • m) r +
    kernelOf (brakeProduct a b n m) r

/-- The tips (0), the cloud (1) or the current (2) of a shell, by the wave number and a cosine. -/
def shellPart (a e : ℕ) : ℝ → ℝ → ℂ :=
  if e = 0 then dataMove.tipsAt (shell_length a)
  else if e = 1 then dataMove.cloudAt (shell_length a) else (source a 1).profile

/-- The checks of the form, and the assertion of `Pairs.py`. -/
structure HasPairs : Prop extends HasForm where
  band : 1 < brake_fall * move_band ^ 2

variable {σ} {σ' X ε : ℝ} {Γ : Dipole → Dipole → ℂ} {f : Space × Space → Space → ℂ}

/-- Changing the blur changes only the energy of the tips. -/
theorem shellSoft_eq_add (hσ : 0 < σ) (hσ' : 0 < σ') {a b : ℕ} {n m r : Space} :
    shellSoft σ a b n m r =
      shellSoft σ' a b n m r + dataMove.tipEnergy (shell_length a • n)
        (shell_length b • m) r fun t => move_blurred σ t - move_blurred σ' t := by
  rw [shellSoft, dataMove.softEnergy_eq_add _ _ _ hσ hσ', add_right_comm, shellSoft]

/-- Without a brake, the third part has no weight. -/
theorem brake_parts_cases : brake_parts = 2 ∧ brake_weight = 0 ∨ brake_parts = 3 := by
  by_cases h : brake_strength = 0 <;> simp [brake_parts, h, funext_iff, brake_weight]

namespace HasPairs

variable (H : HasPairs)
include H

theorem fall_pos : 0 < brake_fall := one_pos.trans_le H.fall

theorem continuous_shellPart (e : ℕ) (k : ℝ) : Continuous (shellPart a e k) := by
  have := (isCharge_source a 1 H.toHasEnvelopes).continuous_profile k
  --> this : Continuous ((source a 1).profile k)
  unfold shellPart; /-> ⊢ Continuous ((if e = 0 then dataMove.tipsAt (shell_length a) else if e = 1 then dataMove.cloudAt (shell_length a) else (source a 1).profile) k) -/ split_ifs <;> fun_prop

/-- The transform of the brake's energy has Gaussian envelopes, in a tube and for real wave
vectors. -/
theorem tube :
    Tube (2 * move_tube 0)
      (brake_pair_size a b * brake_tube_height * gaussian brake_fall ·) (brakeProduct a b n m) ∧
    ∀ q, ‖brakeProduct a b n m q‖ ≤
      brake_pair_size a b * brake_real_height * gaussian brake_fall q := by
  have both (i j) := ((isCharge_source a i H.toHasEnvelopes).tube n).mul
    ((isCharge_source b j H.toHasEnvelopes).tube m).comp_neg
  --> both : ∀ (i j : ℕ), Tube (2 * move_tube 0) (fun x => brake_source_size a i * brake_source_size b j) fun x => source a i n x * source b j m (-x)
  have row {κ} (hκ : 0 < κ) (r) := H.tube_symbol hκ r zero_le_one
  --> row : ∀ {κ : ℝ}, 0 < κ → ∀ (r : ℕ), Tube κ (fun x => brake_height κ * gaussian brake_fall x) fun q => ↑((‖q‖ ^ 2) ^ 0 * (brake_strength * brake_symbol r (r % 3) (‖q‖ ^ 2)))
  simp only [pow_zero, one_mul] at row
  --> row : ∀ {κ : ℝ}, 0 < κ → ∀ (r : ℕ), Tube κ … fun q => ↑…
  have each (i j) := (both i j).mul (row (both 0 0).pos (i + j))
  --> each : ∀ (i j : ℕ), Tube (2 * move_tube 0) (fun x => brake_source_size a i * brake_source_size b j * (brake_height (2 * move_tube 0) * gaussian brake_fall x)) fun x => source a i n x * source b j m (-x) * ↑(brake_strength * brake_symbol (i + j) ((i + j) % 3) (‖x‖ ^ 2))
  simp only [mul_assoc (brake_pair_size a b)]
  --> ⊢ Tube (2 * move_tube 0) (fun x => brake_pair_size a b * (brake_tube_height * gaussian brake_fall x)) (brakeProduct a b n m) ∧ ∀ (q : Space), ‖brakeProduct a b n m q‖ ≤ brake_pair_size a b * (brake_real_height * gaussian brake_fall q)
  simp only [brake_pair_size, sum_mul]
  --> ⊢ Tube (2 * move_tube 0) (fun x => ∑ x_1 ∈ range 2, ∑ i ∈ range 2, brake_source_size a x_1 * brake_source_size b i * …) (brakeProduct a b n m) ∧ ∀ (q : Space), ‖brakeProduct a b n m q‖ ≤ ∑ x ∈ range 2, ∑ i ∈ range 2, brake_source_size a x * brake_source_size b i * …
  exact ⟨⟨measurable_sum _ fun i _ => measurable_sum _ fun j _ => (each i j).measurable, fun q ω =>
      .sum _ (both 0 0).pos fun i _ => .sum _ (both 0 0).pos fun j _ => (each i j).line q ω⟩,
    fun q => norm_sum_le_of_le _ fun i _ => norm_sum_le_of_le _ fun j _ =>
      norm_mul_le_of_le ((both i j).norm_le q) ((row (by norm_num) _).norm_le q)⟩

theorem integrable : Integrable (brakeProduct a b n m) :=
  ((integrable_gaussian H.fall_pos).const_mul _).mono' (H.tube ..).1.measurable.aestronglyMeasurable
    (.of_forall (H.tube ..).2)

/-- The brake's energy is bounded, and has the symmetries that the grid uses. -/
theorem isPairKernel_brake : IsPairKernel fun n m => kernelOf (brakeProduct a b n m) := by
  have map (U : Space ≃ₗᵢ[ℝ] Space) (n m r) :
      kernelOf (brakeProduct a b (U n) (U m)) (U r) = kernelOf (brakeProduct a b n m) r := by
    unfold brakeProduct
    --> ⊢ kernelOf (fun q => ∑ i ∈ range 2, ∑ j ∈ range 2, source a i (U n) q * source b j (U m) (-q) * ↑(brake_strength * brake_symbol (i + j) ((i + j) % 3) (‖q‖ ^ 2))) (U r) = kernelOf (fun q => ∑ i ∈ range 2, ∑ j ∈ range 2, source a i n q * source b j m (-q) * ↑(brake_strength * brake_symbol (i + j) ((i + j) % 3) (‖q‖ ^ 2))) r
    simp only [kernelOf, ← hat_comp_isometry, Function.comp_def, ← map_neg U, U.norm_map,
      H.isForm.map]
  refine ⟨.mul (.const _) ⟨?_, _, fun _ =>
      (norm_hat_le _ _).trans (integral_mono
        (H.integrable ..).norm ((integrable_gaussian H.fall_pos).const_mul _) (H.tube ..).2)⟩,
    map, fun n m r => ?_⟩
  --> ⊢ Measurable fun p => hat (brakeProduct a b p.1.1 p.1.2) p.2
  · have _ (a i) := (H.isForm.bdd a i).measurable
    --> x✝ : ∀ (a i : ℕ), Measurable fun p => source a i p.1 p.2
    unfold brakeProduct brake_symbol
    --> ⊢ Measurable fun p => hat (fun q => ∑ i ∈ range 2, ∑ j ∈ range 2, source a i p.1.1 q * source b j p.1.2 (-q) * ↑(brake_strength * ∑ t ∈ range brake_terms, ∑ p ∈ range 3, brake_coefficient (i + j) t p * ((‖q‖ ^ 2) ^ p * rexp (-(brake_rate t - ↑((i + j) % 3)) * ‖q‖ ^ 2)))) p.2
    generalize source = ρ at *
    --> ρ : ℕ → ℕ → Charge;  x✝ : ∀ (a i : ℕ), Measurable fun p => ρ a i p.1 p.2
    --> ⊢ Measurable fun p => hat (fun q => ∑ i ∈ range 2, ∑ j ∈ range 2, ρ a i p.1.1 q * ρ b j p.1.2 (-q) * …) p.2
    fun_prop
  --> n m r : Space
  --> ⊢ kernelOf (brakeProduct a b (-n) (-m)) r = (starRingEnd ℂ) (kernelOf (brakeProduct a b n m) r)
  rw [← map (.neg ℝ)]
  --> ⊢ kernelOf (brakeProduct a b ((LinearIsometryEquiv.neg ℝ) (-n)) ((LinearIsometryEquiv.neg ℝ) (-m))) ((LinearIsometryEquiv.neg ℝ) r) = …
  simp only [kernelOf, brakeProduct, map_mul, map_sum, conj_hat, conj_source, Complex.conj_ofReal,
    LinearIsometryEquiv.coe_neg, neg_neg]
  --> ⊢ ↑((2 * π) ^ 3)⁻¹ * hat (brakeProduct a b n m) (-r) = ↑((2 * π) ^ 3)⁻¹ * hat (fun q => ∑ i ∈ range 2, ∑ j ∈ range 2, source a i n q * source b j m (-q) * ↑(brake_strength * brake_symbol (i + j) ((i + j) % 3) (‖q‖ ^ 2))) (-r)
  rfl

theorem isPairKernel (hσ : 0 < σ) : IsPairKernel (shellSoft σ a b) :=
  (dataMove.isPairKernel _ _ hσ).add (H.isPairKernel_brake a b)

/-- An inversion exchanges the two dipoles. -/
theorem shellSoft_swap (r : Space) : shellSoft σ a b n m r = shellSoft σ b a (-m) (-n) r := by
  have flip (a i n q) : source a i (-n) q = source a i n (-q) := by
    simpa using (isCharge_source a i H.toHasEnvelopes).invariant (.neg ℝ) n (-q)
  rw [shellSoft, shellSoft, dataMove.softEnergy_swap, smul_neg, smul_neg]
  --> ⊢ dataMove.softEnergy σ (-(shell_length b • m)) (-(shell_length a • n)) r + kernelOf (brakeProduct a b n m) r = dataMove.softEnergy σ (-(shell_length b • m)) (-(shell_length a • n)) r + kernelOf (brakeProduct b a (-m) (-n)) r
  congr 2 with q
  --> q : Space  ⊢ brakeProduct a b n m q = brakeProduct b a (-m) (-n) q
  rw [brakeProduct, sum_comm]
  --> ⊢ ∑ y ∈ range 2, ∑ x ∈ range 2, source a x n q * source b y m (-q) * ↑(brake_strength * brake_symbol (x + y) ((x + y) % 3) (‖q‖ ^ 2)) = brakeProduct b a (-m) (-n) q
  simp only [brakeProduct, flip, neg_neg, mul_comm (source a ..), add_comm]

/-- By Parseval's formula, the brake's energy of two shells is an integral in space. -/
theorem sum_coupling_eq (hf : IsFamily f) :
    ∑ i ∈ range 2, ∑ j ∈ range 2,
        coupling (weighedBy (brake_weight (i + j)) (source a i)) (source b j) f =
      inSpace (fun n m => kernelOf (brakeProduct a b n m)) f := by
  have first (r i) := bdd_weighedBy (H.isBdd_weight r) (H.isForm.bdd a i)
  --> first : ∀ (r i : ℕ), (weighedBy (brake_weight r) (source a i)).Bdd
  have int (i : ℕ × ℕ) (_ : i ∈ range 2 ×ˢ range 2) :=
    integrable_coupling (first (i.1 + i.2) i.1) (H.isForm.bdd b i.2) hf
  --> int : ∀ i ∈ range 2 ×ˢ range 2, Integrable (fun p => ↑(coulombHat p.2) * (weighedBy (brake_weight (i.1 + i.2)) (source a i.1) (↑p.1.1) p.2 * source b i.2 (↑p.1.2) (-p.2)) * hat (f (↑p.1.1, ↑p.1.2)) p.2) ((𝕊.prod 𝕊).prod volume)
  simp only [← sum_product', coupling_eq (first _ _) (H.isForm.bdd ..) hf, ← mul_sum, inSpace,
    kernelOf, mul_assoc _ (hat _ _), integral_const_mul,
    integral_hat_mul (H.integrable ..) (hf.integrable _)]
  --> ⊢ ↑((2 * π) ^ 3)⁻¹ * ∑ x ∈ range 2 ×ˢ range 2, ∫ (p : (Dir × Dir) × Space), ↑(coulombHat p.2) * (weighedBy (brake_weight (x.1 + x.2)) (source a x.1) (↑p.1.1) p.2 * source b x.2 (↑p.1.2) (-p.2)) * hat (f (↑p.1.1, ↑p.1.2)) p.2 ∂(𝕊.prod 𝕊).prod volume = ↑((2 * π) ^ 3)⁻¹ * ∫ (a_1 : Dir × Dir), ∫ (k : Space), brakeProduct a b (↑a_1.1) (↑a_1.2) k * hat (f (↑a_1.1, ↑a_1.2)) k ∂𝕊.prod 𝕊
  rw [← integral_finsetSum _ int, integral_prod _ (integrable_finsetSum _ int)]
  --> ⊢ ↑((2 * π) ^ 3)⁻¹ * ∫ (x : Dir × Dir), ∫ (y : Space), ∑ i ∈ range 2 ×ˢ range 2, ↑(coulombHat (x, y).2) * (weighedBy (brake_weight (i.1 + i.2)) (source a i.1) ↑(x, y).1.1 (x, y).2 * source b i.2 (↑(x, y).1.2) (-(x, y).2)) * hat (f (↑(x, y).1.1, ↑(x, y).1.2)) (x, y).2 ∂𝕊.prod 𝕊 = …
  refine congrArg _
    (congrArg _ (funext fun p => integral_congr_ae ((volume.ae_ne 0).mono fun q hq => ?_)))
  --> p : Dir × Dir;  q : Space;  hq : q ≠ 0
  --> ⊢ (fun y => ∑ i ∈ range 2 ×ˢ range 2, ↑(coulombHat (p, y).2) * (weighedBy (brake_weight (i.1 + i.2)) (source a i.1) ↑(p, y).1.1 (p, y).2 * source b i.2 (↑(p, y).1.2) (-(p, y).2)) * hat (f (↑(p, y).1.1, ↑(p, y).1.2)) (p, y).2) q = (fun k => brakeProduct a b (↑p.1) (↑p.2) k * hat (f (↑p.1, ↑p.2)) k) q
  have : (‖q‖ : ℂ) ≠ 0 := by simpa
  simp only [brakeProduct, sum_product, sum_mul]
  --> ⊢ ∑ x ∈ range 2, ∑ x_1 ∈ range 2, ↑(coulombHat q) * (weighedBy (brake_weight (x + x_1)) (source a x) (↑p.1) q * source b x_1 (↑p.2) (-q)) * hat (f (↑p.1, ↑p.2)) q = ∑ x ∈ range 2, ∑ i ∈ range 2, source a x (↑p.1) q * source b i (↑p.2) (-q) * ↑(brake_strength * brake_symbol (x + i) ((x + i) % 3) (‖q‖ ^ 2)) * hat (f (↑p.1, ↑p.2)) q
  congr! 2
  --> a✝¹ : x✝¹ ∈ range 2;  a✝ : x✝ ∈ range 2
  --> ⊢ ↑(coulombHat q) * (weighedBy (brake_weight (x✝¹ + x✝)) (source a x✝¹) (↑p.1) q * source b x✝ (↑p.2) (-q)) * hat (f (↑p.1, ↑p.2)) q = source a x✝¹ (↑p.1) q * source b x✝ (↑p.2) (-q) * ↑(brake_strength * brake_symbol (x✝¹ + x✝) ((x✝¹ + x✝) % 3) (‖q‖ ^ 2)) * hat (f (↑p.1, ↑p.2)) q
  push_cast [coulombHat, weighedBy, brake_weight]
  --> ⊢ 4 * ↑π / ↑‖q‖ ^ 2 * (↑‖q‖ ^ 2 / (4 * ↑π) * (↑brake_strength * ↑(brake_symbol (x✝¹ + x✝) ((x✝¹ + x✝) % 3) (‖q‖ ^ 2))) * source a x✝¹ (↑p.1) q * source b x✝ (↑p.2) (-q)) * hat (f (↑p.1, ↑p.2)) q = … * (↑brake_strength * ↑(brake_symbol (x✝¹ + x✝) ((x✝¹ + x✝) % 3) (‖q‖ ^ 2))) * hat (f (↑p.1, ↑p.2)) q
  field

/-- **Ewald's identity**, with the brake. -/
theorem formPair_eq (hσ : 0 < σ) (h : IsCorrelation Γ) (hs : IsSymmetric Γ) :
    letI d := shell_length a; letI d' := shell_length b
    formPair source brake_metric Γ a b =
      overLengths (fun r => (∫ n, ∫ n', middleTerm (shellSoft σ a b) Γ d d' r n n' ∂𝕊 ∂𝕊) / 2) +
        overLengths fun s =>
          2 * hardCore σ s * ∫ n', ∫ m, endTerm dataMove Γ d d' s n' m ∂𝕊 ∂𝕊 := by
  rw [H.formPair_metric h, dataMove.pairEnergy_eq _ _ hσ h hs,
    ← (H.isPairKernel a b hσ).re_inSpace h hs, add_right_comm]
  --> ⊢ ((inSpace (fun n n' => dataMove.softEnergy σ (shell_length a • n) (shell_length b • n')) (onShells Γ (shell_length a) (shell_length b))).re + formPair source brake_weight Γ a b + …) = (inSpace (shellSoft σ a b) (onShells Γ (shell_length a) (shell_length b))).re + overLengths fun s => 2 * hardCore σ s * ∫ (n' : Dir), ∫ (m : Dir), endTerm dataMove Γ (shell_length a) (shell_length b) s ↑n' ↑m ∂𝕊 ∂𝕊
  simp only [formPair, ← Complex.re_sum, H.sum_coupling_eq a b (h.shells ..), ← Complex.add_re,
    (dataMove.isPairKernel _ _ hσ).inSpace_add (H.isPairKernel_brake a b) (h.shells ..)]
  --> ⊢ ((inSpace (fun n n' r => dataMove.softEnergy σ (shell_length a • n) (shell_length b • n') r + kernelOf (brakeProduct a b n n') r) …).re + …) = …
  rfl

/-- The brake's energy for a correlation that vanishes within the distance `X`. It is exponentially
small, since the transform is analytic in a tube. -/
theorem norm_inSpace_le (hX : 0 < X) (hf : ∀ n m : Dir, NormLe volume (f (n, m)) ε)
    (far : ∀ p r, ‖r‖ < X → f p r = 0) :
    ‖inSpace (fun n m => kernelOf (brakeProduct a b n m)) f‖ ≤ brake_far_norm a b X * ε := by
  refine norm_mean_le fun p => ?_
  --> p : Dir × Dir  ⊢ ‖∫ (r : Space), … (↑p.1) (↑p.2) r * f (↑p.1, ↑p.2) r‖ ≤ brake_far_norm a b X * ε
  have tube := (H.tube a b p.1 p.2).1
  --> tube : Tube (2 * move_tube 0) (fun x => brake_pair_size a b * brake_tube_height * gaussian brake_fall x) (brakeProduct a b ↑p.1 ↑p.2)
  have bound := (normLe_gaussian H.fall_pos).const_mul (Complex.norm_of_nonneg
    (nonneg_of_mul_nonneg_left ((norm_nonneg _).trans (tube.norm_le 0)) (gaussian_pos _ _))).le
  --> bound : NormLe volume (fun x => ↑(brake_pair_size a b * brake_tube_height) * ↑(gaussian brake_fall x)) (brake_pair_size a b * brake_tube_height * √(gaussianMass (brake_fall + brake_fall)))
  simp only [← Complex.ofReal_mul] at bound
  --> bound : NormLe volume (fun x => ↑(… * gaussian brake_fall x)) (brake_pair_size a b * brake_tube_height * …)
  have key := (normLe_hat_far (H.integrable a b p.1 p.2)
    (fun ω => ⟨fun _ => tube.measurable.comp (by fun_prop), _, (tube.2 · ω),
      fun z _ => bound.comp (measurePreserving_add_right volume (z.re • ω.1))⟩) hX).const_mul
    norm_fourierFactor
  --> key : NormLe volume (fun x => ↑((2 * π) ^ 3)⁻¹ * (Metric.ball 0 X)ᶜ.indicator (hat (brakeProduct a b ↑p.1 ↑p.2)) x) (((2 * π) ^ 3)⁻¹ * (√(tubeGain (2 * (2 * move_tube 0) * X)) * (√((2 * π) ^ 3) * (brake_pair_size a b * brake_tube_height * √(gaussianMass (brake_fall + brake_fall))))))
  refine (congrArg (‖integral _ ·‖) (funext fun r => ?_)).trans_le
    ((key.norm_integral_le (hf p.1 p.2)).trans_eq ?_)
  --> r : Space
  --> ⊢ … = ↑((2 * π) ^ 3)⁻¹ * (Metric.ball 0 X)ᶜ.indicator (hat (brakeProduct a b ↑p.1 ↑p.2)) r * f (↑p.1, ↑p.2) r
  · by_cases h : ‖r‖ < X <;> simp [h, far, kernelOf]
  --> ⊢ ((2 * π) ^ 3)⁻¹ * (√(tubeGain (2 * (2 * move_tube 0) * X)) * (√((2 * π) ^ 3) * (brake_pair_size a b * brake_tube_height * √(gaussianMass (brake_fall + brake_fall))))) * ε = brake_far_norm a b X * ε
  · simp only [brake_far_norm, ← sinh_eq, tubeGain, show sharp_bell_mass = gaussianMass from rfl,
      div_eq_mul_inv _ √_, ← sqrt_div_self]
    --> ⊢ ((2 * π) ^ 3)⁻¹ * (√(2 * (2 * move_tube 0) * X / sinh (2 * (2 * move_tube 0) * X)) * …) * ε = √(2 * (2 * move_tube 0) * X / sinh (2 * (2 * move_tube 0) * X)) * (brake_pair_size a b * brake_tube_height * √(gaussianMass (brake_fall + brake_fall))) * (√((2 * π) ^ 3) / (2 * π) ^ 3) * ε
    ring

/-- **The soft energy, as a finite sum** over wave numbers and over the parts of the two dipoles, up
to the distance `X`. -/
theorem norm_shellSoft_sub_le (c : BlurChecks) (n m : Dir) {r : Space} (hr : ‖r‖ ≤ X) :
    ‖shellSoft move_blur a b n m r -
        ∑ j ∈ range move_count, ∫ ω, (∑ e ∈ range brake_parts, ∑ f ∈ range brake_parts,
          (2 / π * move_step * brake_blend j e f : ℝ) *
            (shellPart a e (move_number j) ⟪ω.1, n⟫ * shellPart b f (move_number j) (-⟪ω.1, m⟫))) *
          fourierWave r (midNode move_step j • ω) ∂𝕊‖ ≤
      move_soft_error X + brake_soft_error a b X := by
  refine (congrArg _ ?_).trans_le
    (norm_add_le_of_le (H.norm_softEnergy_sub_le c (shell_length a • n) (shell_length b • m) hr)
      (norm_kernelOf_sub_spheres (H.tube a b n m).1 H.fall_pos (H.tube ..).2 c.step_pos H.band hr))
  -- Both energies use the same midpoint rule, so we add their terms at each wave vector.
  --> ⊢ … = dataMove.softEnergy move_blur (shell_length a • ↑n) (shell_length b • ↑m) r - softSum (shell_length a • ↑n) (shell_length b • ↑m) r + (kernelOf (brakeProduct a b ↑n ↑m) r - ∑ m_1 ∈ range move_count, ↑(sphereWeight move_step m_1) * ∫ (n_1 : Dir), fourierWave r (midNode move_step m_1 • ↑n_1) * brakeProduct a b (↑n) (↑m) (midNode move_step m_1 • ↑n_1) ∂𝕊)
  rw [sub_add_sub_comm, softSum, ← sum_add_distrib]
  --> ⊢ … = … + kernelOf (brakeProduct a b ↑n ↑m) r - ∑ x ∈ range move_count, (↑(2 / π * move_step) * dataMove.softWave move_blur (shell_length a • ↑n) (shell_length b • ↑m) r (midNode move_step x) + ↑(sphereWeight move_step x) * ∫ (n_1 : Dir), fourierWave r (midNode move_step x • ↑n_1) * brakeProduct a b (↑n) (↑m) (midNode move_step x • ↑n_1) ∂𝕊)
  refine congrArg _ (sum_congr rfl fun j hj => ?_)
  --> j : ℕ;  hj : j ∈ range move_count
  --> ⊢ … = ↑(2 / π * move_step) * dataMove.softWave move_blur (shell_length a • ↑n) (shell_length b • ↑m) r (midNode move_step j) + ↑(sphereWeight move_step j) * ∫ (n_1 : Dir), fourierWave r (midNode move_step j • ↑n_1) * brakeProduct a b (↑n) (↑m) (midNode move_step j • ↑n_1) ∂𝕊
  have charge (a i) := isCharge_source a i H.toHasEnvelopes
  --> charge : ∀ (a i : ℕ), IsCharge (2 * move_tube 0) (brake_source_size a i) (source a i)
  have _ (a i) := (charge a i).continuous_profile
  --> x✝ : ∀ (a i : ℕ) (k : ℝ), Continuous ((source a i).profile k)
  have parts (d k x) : (dataMove.ofLength d).profile k x =
      dataMove.tipsAt d k x + dataMove.cloudAt d k x := dataMove.charge_eq ..
  simp only [Move.softWave, dataMove.softProduct_smul, brakeProduct, ← smul_neg, ← coe_neg_sphere,
    (charge _ _).eq_profile, Dir.norm_smul, sq_abs, ← integral_const_mul]
  rw [← integral_add integrable_dir integrable_dir]
  congr! 2 with ω
  --> ω : Dir  ⊢ (long)
  by_cases off : brake_strength = 0 <;> simp [brake_parts, off, sum_range_succ, brake_blend,
    brake_node_weight, brake_weight, shellPart, parts, sphereWeight, move_number, mem_range.1 hj,
    sharp_mid_eq, move_blur_rate, -Complex.ofReal_exp] <;> field

end HasPairs

end Jellium.Sharp.Brake

end

end Jellium.Upper.Sharp.Brake.Soft

/-!
----------------------------------------------------------------------------------------------------
# Chapter 12. The sea in the field of one dipole

For each shell, the numerics invert the kick on the Fermi sea, and tabulate the solution in momentum
space.

A *table* consists of partial waves, with a bound on their error in L². The checker computes with
*balls*, which are intervals, or much faster with *words*, which are integers that stand for numbers
in fixed point.

* `Sea.Table`: Tables of fields and orbitals
* `Sea.Algebra`: Identities for one kick
* `Sea.Momentum`: Functions of the momentum
* `Dipoles.Packets`: Charges with random amplitudes
* `Boson.Spectrum`: Pairs with a given total momentum
* `Sea.Crescent`: Pairs in momentum space
* `Sea.Moments`: Moments over a crescent
* `Sea.Counting`: Indices in the checker's tables
* `Sea.Block`: Matrices between Zernike orbitals
* `Sea.Transform`: From tables to matrices and back
* `Sea.Tridiagonal`: The energy of a hole
* `Sea.Blocked`: Diagonals to the first order
* `Sea.Tile`: Banded matrices in fixed point
* `Sharp.Indices`: Names for the indices of the checker's tables
* `Sea.Computed`: What the checker confirms about the matrices of a kick
* `Sea.Inverse`: Inverting a kick in the sea
* `Sea.Outer`: The weak outer part of a kick
* `Sea.Bessel`: Bessel functions from a table
* `Sea.Cubature`: Gauss's rule for meridians and diameters
* `Sea.Sampled`: Integrals over a ball, from one quadrant of a meridian
* `Sea.Basis`: Tables on a grid
* `Sea.Field`: The kicks and forces on their grids
* `Sea.Product`: Multiplying a table by a kick
* `Sea.Amplitude`: The amplitude and the determinant of a kick
* `Sea.Hole`: The holes at the ends of a dipole
* `Sea.Kinetic`: The kinetic energy of the kick
* `Sea.Dipole`: All that we know about one dipole
* `Sea.Dot`: Dot products of signed words
-/

section Jellium.Upper.Sharp.Sea.Table

/-!
# Tables of fields and orbitals

A table is a finite sum of orthonormal functions. So its norm and its inner products are finite
sums too, with or without the structure factor. Since its momenta are bounded, so are its values.

`Tables.py` explains how table `t` is stored. We view it as a vector `tableVec t`, and as a function
`tableFun t`. Most later results have the form `Near t v`. The main statements are `Alike.inner_eq`,
`norm_tableFun_le` and `Near.form`.
-/

open MeasureTheory Real Finset Numerics Jellium.Math Jellium.Kick Jellium.Dipoles
open Jellium.Growth (ν ν_pos ν_eq)
open scoped Shortcuts ComplexConjugate ComplexInnerProductSpace

noncomputable section

namespace Jellium.Sharp.Sea

/-- The part of table `t` on its panel number `s`. -/
def sheet (t s : ℕ) : Orbital :=
  ∑ l ∈ range (sea_degrees t), ∑ j ∈ range (sea_terms t s l),
    (sea_coeff t s l j : ℂ) • basis (sea_panel t s) l j (sea_order t)

/-- Table `t`, as a vector. -/
def tableVec (t : ℕ) : Orbital := ∑ s ∈ range (sea_sheets t), sheet t s

/-- The sum of the numbers `F c l j` with the coefficients of table `t`, over its panels `c`,
degrees `l` and terms `j`. -/
def overTable (t : ℕ) (F : ℕ → ℕ → ℕ → ℂ) : ℂ :=
  ∑ s ∈ range (sea_sheets t), ∑ l ∈ range (sea_degrees t), ∑ j ∈ range (sea_terms t s l),
    sea_coeff t s l j * F (sea_panel t s) l j

/-- The table in momentum space. -/
def tableHat (t : ℕ) (k : Space) : ℂ :=
  overTable t fun c l j => panelHat c l (sea_order t) (sea_profile c l j) k

/-- The table in space. -/
def tableFun (t : ℕ) (z : Space) : ℂ :=
  overTable t fun c l j => hat (panelHat c l (sea_order t) (sea_profile c l j)) z

/-- Table `t` is within its claimed error of `v`. -/
def Near (t : ℕ) (v : Orbital) : Prop := ‖v - tableVec t‖ ≤ sea_error t

/-- The two tables use the same basis. -/
def Alike (t u : ℕ) : Prop := sea_order t = sea_order u ∧ sea_first_panel t = sea_first_panel u

variable {t u s l j n : ℕ} {v w : Orbital}

theorem sea_is_field_iff : sea_is_field t = 1 ↔ sea_order t = 0 ∧ sea_first_panel t = 1 := by
  simp [sea_is_field]

theorem alike_fields (ht : sea_is_field t = 1) (hu : sea_is_field u = 1) : Alike t u := by
  simp_all [sea_is_field_iff, Alike]

theorem term_spec (h : j ∈ range (sea_terms t s l)) :
    sea_order t ≤ l ∧ j < sea_most_terms ∧ l < sea_degrees t ∧ s < sea_sheets t := by
  grind [sea_terms]

theorem order_le (h : j ∈ range (sea_terms t s l)) : (sea_order t : ℤ).natAbs ≤ l := (term_spec h).1

theorem overTable_congr {F G : ℕ → ℕ → ℕ → ℂ}
    (h : ∀ s l, ∀ j ∈ range (sea_terms t s l), F (sea_panel t s) l j = G (sea_panel t s) l j) :
    overTable t F = overTable t G := by
  unfold overTable; congr! 4 with s _ l _ j hj; /-> s : ℕ;  a✝¹ : s ∈ range (sea_sheets t);  l : ℕ;  a✝ : l ∈ range (sea_degrees t);  j : ℕ;  hj : j ∈ range (sea_terms t s l)  ⊢ F (sea_panel t s) l j = G (sea_panel t s) l j -/ exact h s l j hj

theorem hasHat_tableVec (t : ℕ) : HasHat (tableVec t) (tableHat t) :=
  .sum fun _ _ => .sum fun _ _ => .sum fun _ hj => (hasHat_basis (order_le hj)).smul _

theorem hasValues_tableVec (t : ℕ) : HasValues (tableVec t) (tableFun t) :=
  .sum fun _ _ => .sum fun _ _ => .sum fun _ hj => (hasHat_basis (order_le hj)).is.smul _

@[fun_prop]
theorem continuous_tableFun (t : ℕ) : Continuous (tableFun t) := by
  unfold tableFun overTable
  --> ⊢ Continuous fun z => ∑ s ∈ range (sea_sheets t), ∑ l ∈ range (sea_degrees t), ∑ j ∈ range (sea_terms t s l), ↑(sea_coeff t s l j) * (fun c l j => hat (panelHat c l (↑(sea_order t)) (sea_profile c l j)) z) (sea_panel t s) l j
  iterate 3 refine continuous_finsetSum _ fun _ hj => ?_
  --> hj✝¹ : x✝² ∈ range (sea_sheets t);  hj✝ : x✝¹ ∈ range (sea_degrees t)
  --> hj : x✝ ∈ range (sea_terms t x✝² x✝¹)
  --> ⊢ Continuous fun z => ↑(sea_coeff t x✝² x✝¹ x✝) * … (sea_panel t x✝²) x✝¹ x✝
  exact (continuous_hat (hasHat_basis (order_le hj)).integrable).const_mul _

theorem tableFun_smul (t : ℕ) (r : ℝ) {ω : Space} (hω : ‖ω‖ = 1) :
    tableFun t (r • ω) =
      overTable t fun c l j => .I ^ l * radial c l (sea_profile c l j) r * sphY l (sea_order t) ω :=
  overTable_congr fun _ _ _ hj => hat_panelHat (order_le hj) continuous_profile r ⟨ω, by simpa⟩

/-- Inversion conjugates a table of order 0, because its transform is real. -/
theorem tableFun_neg (h : sea_order t = 0) : ∀ z, tableFun t (-z) = conj (tableFun t z) :=
  forall_polar fun r _ ω => by
    --> ⊢ tableFun t (-(r • ↑ω)) = (starRingEnd ℂ) (tableFun t (r • ↑ω))
    simp only [← neg_smul, tableFun_smul t _ ω.norm, overTable, map_sum, h, Nat.cast_zero,
      sphY_zero, radial_neg, map_mul, Complex.conj_ofReal]

theorem sheet_eq_zero (h : s ∉ range (sea_sheets t)) : sheet t s = 0 := by
  simp [sheet, sea_terms, mt mem_range.2 h]

/-- The first sheet of an orbital is its part in the sea. -/
theorem proj_tableVec (h : sea_first_panel t = 0) : 𝐏 (tableVec t) = sheet t 0 := by
  have (s : ℕ) : 𝐏 (sheet t s) = if s = 0 then sheet t s else 0 := by
    simp only [sheet, map_sum, map_smul, ite_sum_zero]
    --> ⊢ ∑ x ∈ range (sea_degrees t), ∑ x_1 ∈ range (sea_terms t s x), ↑(sea_coeff t s x x_1) • 𝐏 (basis (sea_panel t s) x x_1 ↑(sea_order t)) = ∑ x ∈ range (sea_degrees t), ∑ x_1 ∈ range (sea_terms t s x), if s = 0 then ↑(sea_coeff t s x x_1) • basis (sea_panel t s) x x_1 ↑(sea_order t) else 0
    congr! 2 with l _ j hj
    --> l : ℕ;  a✝ : l ∈ range (sea_degrees t);  j : ℕ;  hj : j ∈ range (sea_terms t s l)
    --> ⊢ ↑(sea_coeff t s l j) • 𝐏 (basis (sea_panel t s) l j ↑(sea_order t)) = if s = 0 then ↑(sea_coeff t s l j) • basis (sea_panel t s) l j ↑(sea_order t) else 0
    simp [basis, proj_panelVec (order_le hj) continuous_profile, sea_panel, h]
  simp +contextual [tableVec, this, sheet_eq_zero]

/-! ### Inner products -/

/-- If `v` sees only the degree `l` of the basis, then it sees only that row of a sheet. -/
theorem inner_sheet (A : Op) (W : ℕ → ℂ)
    (h : ∀ k, ∀ j ∈ range (sea_terms t s k),
      ⟪v, A (basis (sea_panel t s) k j (sea_order t))⟫ = if l = k then W j else 0) :
    ⟪v, A (sheet t s)⟫ = ∑ j ∈ range (sea_terms t s l), W j * sea_coeff t s l j := by
  simp +contextual only [sheet, map_sum, map_smul, inner_sum, inner_smul_right, h]
  --> ⊢ (∑ x ∈ range (sea_degrees t), ∑ x_1 ∈ range (sea_terms t s x), ↑(sea_coeff t s x x_1) * if l = x then W x_1 else 0) = …
  by_cases hl : l < sea_degrees t <;> simp [hl, mul_comm]
  --> hl : ¬l < sea_degrees t  ⊢ 0 = ∑ j ∈ range (sea_terms t s l), W j * ↑(sea_coeff t s l j)
  simp [sea_terms, hl]

theorem sea_coeff_eq :
    sea_coeff t s l j = if j < sea_terms t s l then (sea_coeff t s l j : ℂ) else 0 := by
  by_cases h : j < sea_terms t s l <;> simp [sea_coeff, h]

theorem inner_basis_sheet (h : sea_order t ≤ l) (s' : ℕ) :
    ⟪basis (sea_panel t s) l j (sea_order t), sheet t s'⟫ =
      if s = s' then (sea_coeff t s' l j : ℂ) else 0 := by
  refine (inner_sheet (l := l) 1 (fun i => if s = s' ∧ j = i then 1 else 0) fun k i hi =>
    (inner_basis h (order_le hi) (by simp [sea_panel])).trans (by grind [sea_panel])).trans ?_
  --> ⊢ ∑ j_1 ∈ range (sea_terms t s' l), (if s = s' ∧ j = j_1 then 1 else 0) * ↑(sea_coeff t s' l j_1) = …
  simp [ite_and, ← sea_coeff_eq]

theorem inner_basis_tableVec (h : sea_order t ≤ l) :
    ⟪basis (sea_panel t s) l j (sea_order t), tableVec t⟫ = sea_coeff t s l j := by
  simp only [tableVec, inner_sum, inner_basis_sheet h, sum_ite_eq]
  --> ⊢ (if s ∈ range (sea_sheets t) then ↑(sea_coeff t s l j) else 0) = ↑(sea_coeff t s l j)
  exact ite_eq_left_iff.2 fun h => by simp [sea_coeff, sea_terms, mt mem_range.2 h]

theorem inner_sheet_eq_square
    (h : ∀ l j, sea_order t ≤ l →
      ⟪basis (sea_panel t s) l j (sea_order t), v⟫ = sea_coeff t s l j) :
    ⟪sheet t s, v⟫ = sea_sheet_square t s := by
  push_cast [sheet, sum_inner, inner_smul_left, Complex.conj_ofReal, sea_sheet_square, sq]
  --> ⊢ ∑ x ∈ range (sea_degrees t), ∑ x_1 ∈ range (sea_terms t s x), ↑(sea_coeff t s x x_1) * ⟪basis (sea_panel t s) x x_1 ↑(sea_order t), v⟫ = ∑ x ∈ range (sea_degrees t), ∑ x_1 ∈ range (sea_terms t s x), ↑(sea_coeff t s x x_1) * ↑(sea_coeff t s x x_1)
  congr! 3 with l _ j hj
  --> l : ℕ;  a✝ : l ∈ range (sea_degrees t);  j : ℕ;  hj : j ∈ range (sea_terms t s l)
  --> ⊢ ⟪basis (sea_panel t s) l j ↑(sea_order t), v⟫ = ↑(sea_coeff t s l j)
  exact h l j (order_le hj)

theorem Alike.inner_sheets_im (h : Alike t u) : ⟪sheet t s, sheet u s⟫.im = 0 := by
  simp only [sheet.eq_1 t, sum_inner, Complex.im_sum]
  --> ⊢ ∑ x ∈ range (sea_degrees t), ∑ i ∈ range (sea_terms t s x), ⟪↑(sea_coeff t s x i) • basis (sea_panel t s) x i ↑(sea_order t), sheet u s⟫.im = 0
  refine sum_eq_zero fun l _ => sum_eq_zero fun j hj => ?_
  --> l : ℕ;  x✝ : l ∈ range (sea_degrees t);  j : ℕ;  hj : j ∈ range (sea_terms t s l)
  --> ⊢ ⟪↑(sea_coeff t s l j) • basis (sea_panel t s) l j ↑(sea_order t), sheet u s⟫.im = 0
  rw [inner_smul_left, h.1, sea_panel, h.2, ← sea_panel, inner_basis_sheet (h.1 ▸ (term_spec hj).1)]
  --> ⊢ ((starRingEnd ℂ) ↑(sea_coeff t s l j) * if s = s then ↑(sea_coeff u s l j) else 0).im = 0
  simp

theorem norm_sheet_sq (t s : ℕ) : ‖sheet t s‖ ^ 2 = sea_sheet_square t s := by
  rw [← inner_self_eq_norm_sq (𝕜 := ℂ),
    inner_sheet_eq_square fun _ _ h => by simp [inner_basis_sheet h]]
  --> ⊢ RCLike.re ↑(sea_sheet_square t s) = sea_sheet_square t s
  rfl

theorem norm_tableVec (t : ℕ) : ‖tableVec t‖ = sea_norm t := by
  rw [norm_eq_sqrt_re_inner (𝕜 := ℂ)]
  --> ⊢ √(RCLike.re ⟪tableVec t, tableVec t⟫) = sea_norm t
  nth_rw 1 [tableVec, sum_inner]
  --> ⊢ √(RCLike.re (∑ i ∈ range (sea_sheets t), ⟪sheet t i, tableVec t⟫)) = sea_norm t
  simp [inner_sheet_eq_square fun _ _ => inner_basis_tableVec, sea_norm]

/-- One row of the structure factor's matrix. -/
theorem inner_basis_structureOp (hn : n < 3) (odd : n ≠ 0 → sea_first_panel t = 1)
    (hl : sea_order t ≤ l) (hj : j < sea_most_terms) :
    ⟪basis (sea_panel t s) l j (sea_order t), (structureOp ^ n) (tableVec t)⟫ =
      (if s = 0 ∧ n ≠ 0 then ∑ k ∈ range (sea_terms t s l), sea_metric n j k * sea_coeff t s l k
        else sea_coeff t s l j : ℝ) := by
  rcases eq_or_ne n 0 with rfl | ne
  --> hn : 0 < 3;  odd : 0 ≠ 0 → sea_first_panel t = 1
  --> ⊢ ⟪…, (structureOp ^ 0) (tableVec t)⟫ = ↑(if s = 0 ∧ 0 ≠ 0 then ∑ k ∈ range (sea_terms t s l), sea_metric 0 j k * sea_coeff t s l k else sea_coeff t s l j)
  · simp [inner_basis_tableVec hl]
  --> ne : n ≠ 0
  rw [tableVec, map_sum, inner_sum,
    sum_congr rfl fun s' _ =>
      inner_sheet (l := l) _ (fun k =>
          (if s = s' then if s = 0 then sea_metric n j k else if j = k then 1 else 0 else 0 : ℝ))
        fun k i hi => ?_,
    sum_eq_single s (by simp +contextual [eq_comm]) fun h => by simp [sea_terms, mt mem_range.2 h]]
  --> ⊢ ∑ j_1 ∈ range (sea_terms t s l), ↑(if s = s then if s = 0 then sea_metric n j j_1 else if j = j_1 then 1 else 0 else 0) * ↑(sea_coeff t s l j_1) = …
  · by_cases h : s = 0 <;> simp [h, ne, apply_ite Complex.ofReal, ← sea_coeff_eq]
  --> s' : ℕ;  x✝ : s' ∈ range (sea_sheets t);  k i : ℕ;  hi : i ∈ range (sea_terms t s' k)
  --> ⊢ ⟪…, (structureOp ^ n) (basis (sea_panel t s') k i ↑(sea_order t))⟫ = if l = k then ↑(if s = s' then if s = 0 then sea_metric n j i else if j = i then 1 else 0 else 0) else 0
  rw [basis, basis, structureOp_pow_panelVec (order_le hi) continuous_profile,
    inner_panelVec hl continuous_profile (order_le hi) (by fun_prop) (by simp [sea_panel])]
  --> ⊢ ↑(if sea_panel t s = sea_panel t s' ∧ l = k ∧ ↑(sea_order t) = ↑(sea_order t) then (∫ (q : ℝ) in panel (sea_panel t s), sea_profile (sea_panel t s) l j q * (structureFactor q ^ n * sea_profile (sea_panel t s') k i q)) / 2 else 0) = …
  by_cases h : s = s' <;> simp [sea_panel, odd ne, h, integral_profiles _ hn hj (term_spec hi).2.1,
    apply_ite Complex.ofReal]

/-- **The checker's forms are exact.** -/
theorem Alike.inner_eq (h : Alike t u) (flip : ℕ)
    (hn : n < 3) (odd : n ≠ 0 → sea_first_panel u = 1) :
    ⟪(inversion ^ flip) (tableVec t), (structureOp ^ n) (tableVec u)⟫ = sea_form n flip t u := by
  rw [tableVec]
  --> ⊢ ⟪(inversion ^ flip) (∑ s ∈ range (sea_sheets t), sheet t s), (structureOp ^ n) (tableVec u)⟫ = ↑(sea_form n flip t u)
  simp only [sheet, map_sum, sum_inner, sea_form, mul_sum, Complex.ofReal_sum]
  congr! 3 with s _ l _ j hj
  --> s : ℕ;  a✝¹ : s ∈ range (sea_sheets t);  l : ℕ;  a✝ : l ∈ range (sea_degrees t);  j : ℕ
  --> hj : j ∈ range (sea_terms t s l)
  --> ⊢ ⟪(inversion ^ flip) (↑(sea_coeff t s l j) • basis (sea_panel t s) l j ↑(sea_order t)), (structureOp ^ n) (tableVec u)⟫ = ↑((-1) ^ (flip * l) * (sea_coeff t s l j * if s = 0 ∧ n ≠ 0 then ∑ x ∈ range (sea_terms u s l), sea_metric n j x * sea_coeff u s l x else sea_coeff u s l j))
  have (c : ℕ) : (inversion ^ flip) (basis c l j (sea_order t)) =
      (-1 : ℂ) ^ (flip * l) • basis c l j (sea_order t) := by
    induction flip <;>
      simp_all [pow_add, mul_add, inversion_basis (order_le hj), smul_smul, mul_comm]
  rw [map_smul, this, inner_smul_left, inner_smul_left, h.1, sea_panel, h.2, ← sea_panel,
    inner_basis_structureOp hn odd (h.1 ▸ (term_spec hj).1) (term_spec hj).2.1]
  --> ⊢ (starRingEnd ℂ) ↑(sea_coeff t s l j) * ((starRingEnd ℂ) ((-1) ^ (flip * l)) * ↑(if s = 0 ∧ n ≠ 0 then ∑ k ∈ range (sea_terms u s l), sea_metric n j k * sea_coeff u s l k else sea_coeff u s l j)) = …
  simp [mul_left_comm, -mul_ite]

theorem norm_inversion (v : Orbital) : ‖inversion v‖ = ‖v‖ := norm_transport ..

theorem Alike.gap_eq (h : Alike t u) (flip : ℕ) :
    ‖(inversion ^ flip) (tableVec t) - tableVec u‖ ^ 2 = sea_gap flip t u := by
  have : ‖(inversion ^ flip) (tableVec t)‖ = sea_norm t := by
    induction flip <;> simp_all [pow_succ', norm_inversion, norm_tableVec]
  rw [_root_.norm_sub_sq (𝕜 := ℂ), this, norm_tableVec,
    show ⟪_, tableVec u⟫ = _ from h.inner_eq flip three_pos nofun]
  --> ⊢ sea_norm t ^ 2 - 2 * RCLike.re ↑(sea_form 0 flip t u) + sea_norm u ^ 2 = sea_gap flip t u
  rfl

theorem Alike.norm_sub_sq (h : Alike t u) :
    ‖tableVec t - tableVec u‖ ^ 2 = sea_gap 0 t u := h.gap_eq 0

theorem inner_fields (ht : sea_is_field t = 1)
    (hu : sea_is_field u = 1) (n flip : ℕ) (hn : n < 3 := by omega) :
    ⟪(inversion ^ flip) (tableVec t), (structureOp ^ n) (tableVec u)⟫ = sea_form n flip t u :=
  (alike_fields ht hu).inner_eq flip hn fun _ => (sea_is_field_iff.1 hu).2

/-- A function on panel `c` is bounded in terms of its norm. We use Cauchy and Schwarz, with a sea
that is large enough to hold it. -/
theorem norm_le_of_inner_fermiVec {c : ℕ} {a : ℝ} {f : Space → ℂ} (norm : ‖v‖ ^ 2 = a)
    (h : ∀ z, ⟪fermiVec (c + 1) z, v⟫ = √ν * f z) (z : Space) : ‖f z‖ ≤ √((c + 1) ^ 3 * a) := by
  grw [← inv_mul_cancel_left₀ root_ne_zero (f z), ← h, norm_mul, norm_inner_le_norm]
  --> ⊢ ‖(↑√ν)⁻¹‖ * (‖fermiVec (↑c + 1) z‖ * ‖v‖) ≤ √((↑c + 1) ^ 3 * a)
  refine le_sqrt_of_sq_le (le_of_eq ?_)
  --> ⊢ (‖(↑√ν)⁻¹‖ * (‖fermiVec (↑c + 1) z‖ * ‖v‖)) ^ 2 = (↑c + 1) ^ 3 * a
  rw [mul_pow, mul_pow, norm, norm_fermiVec_sq, fermiKernel_zero (by positivity), ← norm_pow,
    inv_pow, root_sq, ν_eq]
  --> ⊢ ‖(↑(1 / (6 * π ^ 2)))⁻¹‖ * ((↑c + 1) ^ 3 / (6 * π ^ 2) * a) = (↑c + 1) ^ 3 * a
  simp [field]

/-- A bound on all values of a table, sheet by sheet. -/
theorem norm_tableFun_le (t : ℕ) (z : Space) : ‖tableFun t z‖ ≤ sea_sup t := by
  refine norm_sum_le_of_le (E := ℂ) _ fun s _ => ?_
  --> s : ℕ;  x✝ : s ∈ range (sea_sheets t)
  --> ⊢ ‖∑ l ∈ range (sea_degrees t), ∑ j ∈ range (sea_terms t s l), ↑(sea_coeff t s l j) * (fun c l j => hat (panelHat c l (↑(sea_order t)) (sea_profile c l j)) z) (sea_panel t s) l j‖ ≤ √((↑(sea_panel t s) + 1) ^ 3 * sea_sheet_square t s)
  revert z
  --> ⊢ ∀ (z : Space), …
  refine norm_le_of_inner_fermiVec (norm_sheet_sq t s) fun z => ?_
  --> ⊢ ⟪fermiVec (↑(sea_panel t s) + 1) z, sheet t s⟫ = ↑√ν * …
  simp only [sheet, inner_sum, mul_sum]
  --> ⊢ ∑ x ∈ range (sea_degrees t), ∑ i ∈ range (sea_terms t s x), ⟪fermiVec (↑(sea_panel t s) + 1) z, ↑(sea_coeff t s x i) • basis (sea_panel t s) x i ↑(sea_order t)⟫ = ∑ x ∈ range (sea_degrees t), ∑ i ∈ range (sea_terms t s x), ↑√ν * (↑(sea_coeff t s x i) * hat (panelHat (sea_panel t s) x (↑(sea_order t)) (sea_profile (sea_panel t s) x i)) z)
  congr! 3 with l _ j hj
  --> l : ℕ;  a✝ : l ∈ range (sea_degrees t);  j : ℕ;  hj : j ∈ range (sea_terms t s l)
  --> ⊢ ⟪fermiVec (↑(sea_panel t s) + 1) z, ↑(sea_coeff t s l j) • basis (sea_panel t s) l j ↑(sea_order t)⟫ = ↑√ν * (↑(sea_coeff t s l j) * hat (panelHat (sea_panel t s) l (↑(sea_order t)) (sea_profile (sea_panel t s) l j)) z)
  rw [inner_smul_right, basis, inner_fermiVec_panelVec (order_le hj) continuous_profile,
    mul_left_comm]

/-! ### Errors -/

theorem norm_inner_sub_le {E : Type*} [NormedAddCommGroup E] [InnerProductSpace ℂ E] {x x' y y' : E}
    {e e' a b : ℝ} (hx : ‖x - x'‖ ≤ e) (hy : ‖y - y'‖ ≤ e') (ha : ‖x'‖ ≤ a) (hb : ‖y‖ ≤ b) :
    ‖⟪x, y⟫ - ⟪x', y'⟫‖ ≤ e * b + a * e' := by
  obtain ⟨_, _⟩ := And.intro ((norm_nonneg _).trans hx) ((norm_nonneg _).trans hy)
  --> left✝ : 0 ≤ e;  right✝ : 0 ≤ e'
  grw [norm_sub_le_norm_sub_add_norm_sub _ ⟪x', y⟫, ← inner_sub_left, ← inner_sub_right,
    norm_inner_le_norm, norm_inner_le_norm, hx, hy, ha, hb]

theorem norm_pow_apply_le {A : Op} (h : ∀ v, ‖A v‖ ≤ ‖v‖) {a : ℝ} (hv : ‖v‖ ≤ a) :
    ‖(A ^ n) v‖ ≤ a := by
  induction n generalizing v with
  --> ⊢ ‖(A ^ 0) v‖ ≤ a
  | zero => exact hv
  --> ih : ∀ {v : Orbital}, ‖v‖ ≤ a → ‖(A ^ n) v‖ ≤ a  ⊢ ‖(A ^ (n + 1)) v‖ ≤ a
  | succ n ih => exact ih ((h v).trans hv)

theorem Near.norm_le (h : Near t v) : ‖v‖ ≤ sea_bound t :=
  (norm_le_insert' v (tableVec t)).trans (add_le_add (norm_tableVec t).le h)

/-- The error of an inner product of two fields, with `n` structure factors and `flip` inversions
between them. -/
theorem Near.form (hv : Near t v) (hw : Near u w) (ht : sea_is_field t = 1)
    (hu : sea_is_field u = 1) (n flip : ℕ) (hn : n < 3 := by omega) :
    ‖⟪(inversion ^ flip) v, (structureOp ^ n) w⟫ - sea_form n flip t u‖ ≤ sea_form_error t u := by
  rw [← inner_fields ht hu n flip]
  --> ⊢ ‖… - ⟪(inversion ^ flip) (tableVec t), (structureOp ^ n) (tableVec u)⟫‖ ≤ sea_form_error t u
  apply norm_inner_sub_le <;> try rw [← map_sub]
  --> ⊢ ‖(inversion ^ flip) (v - tableVec t)‖ ≤ sea_error t
  exacts [norm_pow_apply_le (norm_inversion · |>.le) hv, norm_pow_apply_le norm_structureOp_le hw,
    norm_pow_apply_le (norm_inversion · |>.le) (norm_tableVec t).le,
    norm_pow_apply_le norm_structureOp_le hw.norm_le]

end Jellium.Sharp.Sea

end

end Jellium.Upper.Sharp.Sea.Table

section Jellium.Upper.Sharp.Sea.Algebra

/-!
# Identities for one kick

A kick `u` maps the sea to the graph of its amplitude `Z = Q u P / T`. We never compute `Z`, whose
particles have all momenta, but only `M = 1 / T - 1`, which acts within the sea. Its diagonal and a
few traces give the density and the norms of `Z`.

The inversion `S` turns a dipole's kick into its conjugate. So `S T` is self-adjoint, and the
determinant of `T` is real.

`kickVec u` is the field `u - 1`, and `invertedBlock` of it is `S (T - 1)`. The main statements are
`diagonal_amplitude`, `hsInner_amplitude`, `hsInner_inversion_amplitude'` and `exists_seaDet_eq`.
-/

open MeasureTheory Real Finset Jellium.Math Jellium.Kick Jellium.Dipoles
open scoped Shortcuts ComplexConjugate ComplexInnerProductSpace

noncomputable section

namespace Jellium.Sharp.Sea

/-- The phase of the kick is odd. -/
structure IsOdd (u : Space → ℂ) : Prop extends IsKick u where
  neg (z : Space) : u (-z) = conj (u z)

/-- The defect `1 - T† T`. -/
def defect (u : Space → ℂ) : Op := star (excitation 1 u) * excitation 1 u

/-- For a dipole this is `1 / U - U`, where `U = S T`. It is of second order, like the defect. -/
def correction (u : Space → ℂ) : Op := defect u * seaInverse 1 u * inversion

variable {u v : Space → ℂ} {A B A' B' : Op} {a b e e' θ : ℝ}

theorem _root_.Jellium.Math.HSLe.times (h : HSLe A a) (h' : HSLe B b) : HSLe (A * B) (a * b) :=
  h.mul_right h'.norm_le

/-- Adjusts the operator and the bound, by default with `noncomm_ring` and `linarith`. -/
theorem _root_.Jellium.Math.HSLe.fit (h : HSLe A a) (e : A = B := by noncomm_ring)
    (le : a ≤ b := by linarith) : HSLe B b := (h.congr e).mono le

theorem norm_hsInner_sub_le (hA : HSLe (A - A') e) (hB : HSLe (B - B') e') (ha : HSLe A' a)
    (hb : HSLe B b) : ‖hsInner A B - hsInner A' B'‖ ≤ e * b + a * e' := by
  rw [← inner_hsMatrix (by simpa using hA.isHS.add ha.isHS) hb.isHS,
    ← inner_hsMatrix ha.isHS (by simpa using hb.isHS.sub hB.isHS)]
  --> ⊢ ‖⟪hsMatrix A, hsMatrix B⟫ - ⟪hsMatrix A', hsMatrix B'⟫‖ ≤ e * b + a * e'
  apply norm_inner_sub_le <;> (try rw [← map_sub]) <;> exact norm_hsMatrix_le ‹_›

theorem excite_inversion (x : Orbital) :
    excite (inversion x) = inversion * excite x * inversion := by
  simp only [excite_apply, localOp_inversion, ← mul_assoc, one_sub_mul 𝐏 inversion, mul_one_sub,
    inversion_mul_proj]

theorem proj_mul_amplitude : 𝐏 * amplitude 1 u = 0 :=
  ContinuousLinearMap.ext fun _ => fermiProj_amplitude

theorem norm_defect : ‖defect u‖ = ‖excitation 1 u‖ ^ 2 := by
  rw [defect, CStarRing.norm_star_mul_self, sq]

section

variable (hu : IsKick u)
include hu

theorem localOp_kickVec : localOp (kickVec u) = (mulOp u - 1) * 𝐏 := by
  rw [(hasValues_kickVec hu).localOp_eq hu.memLp_sub_one, mulOp_sub hu.memLp (memLp_top_const 1),
    mulOp_const, one_smul]

theorem toeplitz_eq : toeplitz 1 u = 1 + 𝐏 * localOp (kickVec u) := by
  rw [hu.toeplitz_eq_one_add, (hasValues_kickVec hu).localOp_eq hu.memLp_sub_one, mul_assoc]

theorem defect_eq : defect u = 1 - star (toeplitz 1 u) * toeplitz 1 u := by
  rw [hu.star_toeplitz_mul_self, sub_sub_cancel, defect]

theorem excite_kickVec : excite (kickVec u) = excitation 1 u := by
  rw [excite_apply, (hasValues_kickVec hu).localOp_eq hu.memLp_sub_one, ← excitation,
    excitation_sub_one 1 hu.memLp]

theorem mulOp_unitary : star (mulOp u) * mulOp u = 1 ∧ mulOp u * star (mulOp u) = 1 := by
  simp [star_mulOp, ← mulOp_mul, hu.memLp, hu.conjugate.memLp, Complex.conj_mul', Complex.mul_conj',
    hu.norm_eq, mulOp_const]

theorem norm_kick_le : ‖mulOp u‖ ≤ 1 := norm_mulOp_le hu.memLp (hu.1 · |>.le)

/-- If the defect is at most `θ < 1`, then `‖1 / T‖ ≤ 1 / √(1 - θ)`. -/
theorem norm_inverse_le (h : ‖defect u‖ ≤ θ) (hθ : θ < 1) :
    IsWeakKick 1 u ∧ ‖seaInverse 1 u‖ ≤ (√(1 - θ))⁻¹ := by
  rw [norm_defect] at h
  --> h : ‖excitation 1 u‖ ^ 2 ≤ θ
  obtain ⟨R, e, -, le⟩ := hu.exists_inverse 1 h hθ
  --> R : Orbital →L[ℂ] Orbital;  e : toeplitz 1 u * R = 1;  le : ‖R‖ ≤ (√(1 - θ))⁻¹
  have weak : IsWeakKick 1 u := ⟨hu, h.trans_lt hθ⟩
  exact ⟨weak, left_inv_eq_right_inv weak.inverse_mul e ▸ le⟩

end

namespace IsOdd

variable (hu : IsOdd u)
include hu

theorem inversion_kickVec : inversion (kickVec u) = kickVec fun z => conj (u z) :=
  (hasValues_kickVec hu.1).inversion.unique (hasValues_kickVec hu.conjugate) (by simp [hu.neg])

/-- For an odd phase, `T† = S T S`. -/
theorem star_toeplitz : star (toeplitz 1 u) = inversion * toeplitz 1 u * inversion := by
  rw [Kick.star_toeplitz 1 hu.memLp, Sea.toeplitz_eq hu.conjugate, Sea.toeplitz_eq hu.1,
    ← hu.inversion_kickVec]
  --> ⊢ 1 + 𝐏 * localOp (inversion (kickVec u)) = inversion * (1 + 𝐏 * localOp (kickVec u)) * inversion
  simp [localOp_inversion, mul_add, add_mul, ← mul_assoc, inversion_mul_proj]

theorem star_invertedBlock : star (invertedBlock (kickVec u)) = invertedBlock (kickVec u) := by
  simp [invertedBlock_apply, ← sub_eq_of_eq_add' (Sea.toeplitz_eq hu.1), hu.star_toeplitz, mul_sub,
    mul_assoc]

theorem star_inverse (weak : IsWeakKick 1 u) :
    star (seaInverse 1 u) = inversion * seaInverse 1 u * inversion := by
  refine left_inv_eq_right_inv (a := star (toeplitz 1 u))
    (by rw [← star_mul, weak.mul_inverse, star_one]) ?_
  --> ⊢ star (toeplitz 1 u) * (inversion * seaInverse 1 u * inversion) = 1
  ext1
  --> x✝ : Orbital  ⊢ (star (toeplitz 1 u) * (inversion * seaInverse 1 u * inversion)) x✝ = 1 x✝
  simp [hu.star_toeplitz, toeplitz_seaInverse weak]

end IsOdd

variable (hu : IsWeakKick 1 u)
include hu

/-! ### The amplitude in terms of `M` -/

/-- Dyson's equation, in both orders. -/
theorem inverse_sub_one :
    seaInverse 1 u - 1 = -(𝐏 * localOp (kickVec u) * seaInverse 1 u) ∧
    seaInverse 1 u - 1 = -(seaInverse 1 u * (𝐏 * localOp (kickVec u))) := by
  simp [← sub_eq_of_eq_add' (toeplitz_eq hu.1), sub_mul, mul_sub, hu.mul_inverse, hu.inverse_mul]

theorem inverse_in_sea :
    IsHS (seaInverse 1 u - 1) ∧ 𝐏 * (seaInverse 1 u - 1) = seaInverse 1 u - 1 ∧
    (seaInverse 1 u - 1) * 𝐏 = seaInverse 1 u - 1 :=
  ⟨by simpa using (isHS_one_sub_seaInverse hu).neg,
    by simp [(inverse_sub_one hu).1, ← mul_assoc, fermiProj_mul_self],
    by simp [(inverse_sub_one hu).2, mul_assoc, localOp_mul_proj]⟩

/-- `M` is a complex symmetric operator. -/
theorem inverse_symm (v w : Orbital) :
    pairing ((seaInverse 1 u - 1) v) w = pairing v ((seaInverse 1 u - 1) w) := by
  simp [sub_pairing, pairing_sub, pairing_seaInverse hu]

/-- `Z = u M + (u - 1) P`. -/
theorem amplitude_eq : amplitude 1 u = mulOp u * (seaInverse 1 u - 1) + localOp (kickVec u) := by
  rw [amplitude, ← excite_kickVec hu.1, excite_apply]
  --> ⊢ (1 - 𝐏) * localOp (kickVec u) * seaInverse 1 u = mulOp u * (seaInverse 1 u - 1) + localOp (kickVec u)
  linear_combination (norm := noncomm_ring) localOp_kickVec hu.1 * (seaInverse 1 u - 1) +
    (mulOp u - 1) * (inverse_in_sea hu).2.1 - (inverse_sub_one hu).1

theorem amplitude_mul_proj : amplitude 1 u * 𝐏 = amplitude 1 u := by
  rw [amplitude_eq hu, add_mul, mul_assoc, (inverse_in_sea hu).2.2, localOp_mul_proj]

/-- The transition density. -/
theorem diagonal_amplitude :
    diagonal (amplitude 1 u) = mulOp u (diagonal (seaInverse 1 u - 1)) + kickVec u := by
  rw [amplitude_eq hu, map_add, diagonal_localOp, diagonal_mulOp hu.memLp (inverse_in_sea hu).1]

theorem defect_mul_inverse :
    defect u * seaInverse 1 u = seaInverse 1 u - star (toeplitz 1 u) := by
  rw [defect_eq hu.1, one_sub_mul, mul_assoc, hu.mul_inverse, mul_one]

/-- `M S` is the sum of `S (T - 1)`, which is of first order, and the correction. -/
theorem invertedBlock_add_correction (odd : IsOdd u) :
    invertedBlock (kickVec u) + correction u = (seaInverse 1 u - 1) * inversion := by
  rw [correction, defect_mul_inverse hu, odd.star_toeplitz, toeplitz_eq hu.1, invertedBlock_apply]
  --> ⊢ inversion * (𝐏 * localOp (kickVec u)) + (seaInverse 1 u - inversion * (1 + 𝐏 * localOp (kickVec u)) * inversion) * inversion = (seaInverse 1 u - 1) * inversion
  noncomm_ring [inversion_mul_self]

/-- The squared Hilbert-Schmidt norm of `Z` is that of `Q u P`, plus that of the correction. -/
theorem hsInner_amplitude :
    hsInner (amplitude 1 u) (amplitude 1 u) =
      ⟪kickVec u, structureOp (kickVec u)⟫ + hsInner (correction u) (correction u) := by
  have hs := hu.isHS 1
  --> hs : IsHS (excitation 1 u)
  have hD : IsHS (defect u) := hs.mul_left _
  have square : correction u * star (seaInverse 1 u * inversion) =
      seaInverse 1 u * star (seaInverse 1 u) - 1 := by
    rw [correction, star_mul, star_inversion, mul_assoc, ← mul_assoc inversion, inversion_mul_self,
      one_mul, defect_mul_inverse hu, sub_mul, ← star_mul, hu.inverse_mul, star_one]
  nth_rw 1 [correction]
  --> ⊢ … = … + hsInner (defect u * seaInverse 1 u * inversion) (correction u)
  rw [mul_assoc, hsInner_mul_left (B := correction u) hD ((hD.mul_right _).mul_right _), square,
    ← hsInner_excites, excite_kickVec hu.1, defect, ← hsInner_mul_right,
    ← hsInner_add hs hs (hs.mul_right _), amplitude, hsInner_mul_left hs (hs.mul_right _),
    mul_sub_one, add_sub_cancel, mul_assoc]

/-- The overlap of `Z` with its mirror image, in terms of `M` and of the field `y = (u - 1)²`. It
tells the even part of `Z` from the odd one. -/
theorem hsInner_inversion_amplitude (odd : IsOdd u) :
    let M := seaInverse 1 u - 1; let x := kickVec u; let y := mulOp u x - x
    hsInner (inversion * amplitude 1 u * inversion) (amplitude 1 u) =
      ⟪inversion x, x⟫ +
        2 * ⟪inversion (diagonal M), y⟫ + trace (M * M * (𝐏 * localOp y)) - trace (M * M) := by
  intro M x y
  --> M : Orbital →L[ℂ] Orbital;  x y : Orbital
  --> ⊢ hsInner (inversion * amplitude 1 u * inversion) (amplitude 1 u) = ⟪inversion x, x⟫ + 2 * ⟪inversion (diagonal M), y⟫ + trace (M * M * (𝐏 * localOp y)) - trace (M * M)
  obtain ⟨hM, -, right⟩ := inverse_in_sea hu
  --> hM : IsHS (seaInverse 1 u - 1);  right : (seaInverse 1 u - 1) * 𝐏 = seaInverse 1 u - 1
  have adjoint : star (localOp (inversion x)) = 𝐏 * (mulOp u - 1) := by
    simp [x, odd.inversion_kickVec, localOp_kickVec hu.conjugate, ← star_mulOp hu.memLp,
      star_fermiProj]
  have square : star (localOp (inversion x)) * localOp x = 𝐏 * localOp y := by
    rw [adjoint, map_sub, localOp_mulOp hu.memLp]; /-> ⊢ 𝐏 * (mulOp u - 1) * localOp x = 𝐏 * (mulOp u * localOp x - localOp x) -/ noncomm_ring
  have hB := square ▸ (isHS_localOp (inversion x)).star.isTraceClass_mul (isHS_localOp x)
  --> hB : IsTraceClass (𝐏 * localOp y)
  have cross : ⟪inversion (diagonal M), y⟫ = trace (M * (𝐏 * localOp y)) := by
    rw [← diagonal_inversion hM, mul_sub_one, sub_mul, ← odd.star_inverse hu, inversion_mul_self,
      ← inner_conj_symm, inner_diagonal (by simpa using hM.star), conj_hsInner, ← mul_assoc, right]
    --> ⊢ hsInner (star (seaInverse 1 u) - 1) (localOp y) = trace ((seaInverse 1 u - 1) * localOp y)
    simp [hsInner]
  have left : inversion * amplitude 1 u * inversion =
      excite (inversion x) * star (seaInverse 1 u) := by
    ext1; /-> ⊢ (inversion * amplitude 1 u * inversion) x✝ = (excite (inversion x) * star (seaInverse 1 u)) x✝ -/ simp [x, excite_inversion, odd.star_inverse hu, excite_kickVec hu.1, amplitude]
  -- Write `Q = 1 - P` between the two factors `u - 1`.
  have all : star (inversion * amplitude 1 u * inversion) * amplitude 1 u =
      𝐏 * localOp y +
        M * (𝐏 * localOp y) + 𝐏 * localOp y * M + M * (𝐏 * localOp y) * M - M * M := by
    rw [left, show M * M = _ from congr($((inverse_sub_one hu).2) * $((inverse_sub_one hu).1)),
      amplitude, ← excite_kickVec hu.1, ← square]
    --> ⊢ star (excite (inversion x) * star (seaInverse 1 u)) * (excite (kickVec u) * seaInverse 1 u) = star (localOp (inversion x)) * localOp x + M * (star (localOp (inversion x)) * localOp x) + star (localOp (inversion x)) * localOp x * M + M * (star (localOp (inversion x)) * localOp x) * M - -(seaInverse 1 u * (𝐏 * localOp (kickVec u))) * -(𝐏 * localOp (kickVec u) * seaInverse 1 u)
    simp only [excite_apply, star_mul, star_star, adjoint, star_sub, star_one, star_fermiProj]
    --> ⊢ seaInverse 1 u * (𝐏 * (mulOp u - 1) * (1 - 𝐏)) * ((1 - 𝐏) * localOp (kickVec u) * seaInverse 1 u) = 𝐏 * (mulOp u - 1) * localOp x + M * (𝐏 * (mulOp u - 1) * localOp x) + 𝐏 * (mulOp u - 1) * localOp x * M + M * (𝐏 * (mulOp u - 1) * localOp x) * M - …
    simp only [x, M, localOp_kickVec hu.1]
    --> ⊢ … * ((1 - 𝐏) * ((mulOp u - 1) * 𝐏) * seaInverse 1 u) = 𝐏 * (mulOp u - 1) * ((mulOp u - 1) * 𝐏) + (seaInverse 1 u - 1) * (𝐏 * (mulOp u - 1) * ((mulOp u - 1) * 𝐏)) + 𝐏 * (mulOp u - 1) * ((mulOp u - 1) * 𝐏) * (seaInverse 1 u - 1) + (seaInverse 1 u - 1) * (𝐏 * (mulOp u - 1) * ((mulOp u - 1) * 𝐏)) * (seaInverse 1 u - 1) - -(seaInverse 1 u * (𝐏 * ((mulOp u - 1) * 𝐏))) * -(𝐏 * ((mulOp u - 1) * 𝐏) * seaInverse 1 u)
    have (A : Op) : 𝐏 * (𝐏 * A) = 𝐏 * A := by rw [← mul_assoc, fermiProj_mul_self]
    noncomm_ring [this, fermiProj_mul_self]
  rw [hsInner, all, cross, ← hsInner_localOp, hsInner, square]
  --> ⊢ trace (𝐏 * localOp y + M * (𝐏 * localOp y) + 𝐏 * localOp y * M + M * (𝐏 * localOp y) * M - M * M) = trace (𝐏 * localOp y) + 2 * trace (M * (𝐏 * localOp y)) + trace (M * M * (𝐏 * localOp y)) - trace (M * M)
  generalize 𝐏 * localOp y = B at hB
  --> B : Orbital →L[ℂ] Orbital;  hB : IsTraceClass B
  --> ⊢ trace (B + M * B + B * M + M * B * M - M * M) = trace B + 2 * trace (M * B) + trace (M * M * B) - trace (M * M)
  obtain ⟨l, r⟩ := And.intro (hB.mul_left M) (hB.mul_right M)
  --> l : IsTraceClass (M * B);  r : IsTraceClass (B * M)
  rw [(((hB.add l).add r).add (l.mul_right M)).trace_sub (hM.isTraceClass_mul hM),
    ((hB.add l).add r).trace_add (l.mul_right M), (hB.add l).trace_add r, hB.trace_add l,
    hB.isHS.trace_mul_comm hM, l.isHS.trace_mul_comm hM, mul_assoc]
  --> ⊢ trace B + trace (M * B) + trace ((seaInverse 1 u - 1) * B) + trace ((seaInverse 1 u - 1) * (M * B)) - trace ((seaInverse 1 u - 1) * (seaInverse 1 u - 1)) = trace B + 2 * trace (M * B) + trace (M * (M * B)) - trace (M * M)
  ring

/-- The overlap of `Z` with its mirror image, as the checker computes it. We take the leading order
out of `tr M²`, since tables give that without any matrix. -/
theorem hsInner_inversion_amplitude' (odd : IsOdd u) :
    let x := kickVec u; let y := mulOp u x - x; let V := invertedBlock x + correction u
    hsInner (inversion * amplitude 1 u * inversion) (amplitude 1 u) =
      ⟪inversion x, structureOp x⟫ + 2 * ⟪inversion (diagonal (seaInverse 1 u - 1)), y⟫ +
        hsInner (V * inversion * star V) (invertedBlock y) -
        hsInner (inversion * (V + invertedBlock x) * inversion) (correction u) := by
  intro x y V
  --> x y : Orbital;  V : Op
  --> ⊢ hsInner (inversion * amplitude 1 u * inversion) (amplitude 1 u) = ⟪inversion x, structureOp x⟫ + 2 * ⟪inversion (diagonal (seaInverse 1 u - 1)), y⟫ + hsInner (V * inversion * star V) (invertedBlock y) - hsInner (inversion * (V + invertedBlock x) * inversion) (correction u)
  have eq : V = _ := invertedBlock_add_correction hu odd
  --> eq : V = (seaInverse 1 u - 1) * inversion
  have self : star V = V := by rw [eq]; ext1; /-> ⊢ (star ((seaInverse 1 u - 1) * inversion)) x✝ = ((seaInverse 1 u - 1) * inversion) x✝ -/ simp [odd.star_inverse hu]
  obtain ⟨hK, hV⟩ : IsHS (invertedBlock x) ∧ IsHS V :=
    ⟨(hsLe_invertedBlock le_rfl).isHS, eq ▸ (inverse_in_sea hu).1.mul_right _⟩
  have cyclic {A B : Op} (hA : IsHS A) (hB : IsHS B) (self : star A = A) :
      ⟪hsMatrix (inversion * A * inversion), hsMatrix B⟫ =
        trace (B * inversion * (A * inversion)) := by
    rw [inner_hsMatrix ((hA.mul_left _).mul_right _) hB, hsInner,
      ((hA.mul_left _).mul_right _).star.trace_mul_comm hB]
    --> ⊢ trace (B * star (inversion * A * inversion)) = trace (B * inversion * (A * inversion))
    simp [self, mul_assoc]
  have first : ⟪hsMatrix (inversion * invertedBlock x * inversion), hsMatrix (invertedBlock x)⟫ =
      _ := (inner_hsMatrix ((hK.mul_left _).mul_right _) hK).trans
    (by rw [mul_assoc, invertedBlock_mul_inversion, ← invertedBlock_apply, hsInner_invertedBlock])
  --> first : ⟪hsMatrix (inversion * invertedBlock x * inversion), hsMatrix (invertedBlock x)⟫ = ⟪inversion x, x⟫ - ⟪inversion x, structureOp x⟫
  rw [hsInner_inversion_amplitude hu odd, show correction u = V - invertedBlock x by simp [V],
    ← inner_hsMatrix (((hV.add hK).mul_left _).mul_right _) (hV.sub hK), mul_add, add_mul (_ * V),
    map_add, map_sub hsMatrix, inner_add_left, inner_sub_right (hsMatrix _),
    inner_sub_right (hsMatrix _), first, cyclic hV hV self, cyclic hV hK self,
    cyclic hK hV odd.star_invertedBlock, (hK.mul_right _).trace_mul_comm (hV.mul_right _), hsInner,
    invertedBlock_apply y, show seaInverse 1 u - 1 = V * inversion by simp [eq, mul_assoc]]
  simp only [star_mul, self, star_inversion, mul_assoc]
  ring

/-! ### The sign of the determinant -/

/-- **Nearby kicks have determinants of the same sign**, since every term in the series for the
logarithm of their ratio is real. -/
theorem exists_seaDet_eq (odd : IsOdd u) (hv : IsOdd v)
    (h : ‖seaInverse 1 u‖ * ‖kickVec u - kickVec v‖ < 1) :
    ∃ s : ℝ, seaDet 1 v = seaDet 1 u * exp s := by
  let R := seaInverse 1 u
  let B := toeplitz 1 u - toeplitz 1 v
  have int : Integrable fun z => u z - v z := by simpa using hu.integrable.sub' hv.integrable
  have frame := isFrame_fermiVec 1
  --> frame : IsFrame (fermiVec 1) (fermiKernel 1 0)
  have mix : B = mixture volume (fermiVec 1) fun z => u z - v z := by
    simp [B, hu.toeplitz_eq, hv.toeplitz_eq, sub_eq_iff_eq_add,
      ← frame.mixture_add int hv.integrable]
  -- With `B = T[u] - T[v]`, each trace of a power of `B / T[u]` is an integral over space, which
  -- the inversion conjugates.
  have real (k : ℕ) : (trace ((R * B) ^ (k + 1))).im = 0 := by
    have palindrome : star ((R * B) ^ k * R) = inversion * (R * (B * R) ^ k) * inversion := by
      simp only [star_mul, star_pow, R, B, star_sub, odd.star_toeplitz, hv.star_toeplitz,
        odd.star_inverse hu]
      --> ⊢ inversion * seaInverse 1 u * inversion * ((inversion * toeplitz 1 u * inversion - inversion * toeplitz 1 v * inversion) * (inversion * seaInverse 1 u * inversion)) ^ k = inversion * (seaInverse 1 u * ((toeplitz 1 u - toeplitz 1 v) * seaInverse 1 u) ^ k) * inversion
      induction k with
      --> ⊢ … * … ^ 0 = inversion * (seaInverse 1 u * … ^ 0) * inversion
      | zero => simp
      --> ih : inversion * seaInverse 1 u * inversion * ((inversion * toeplitz 1 u * inversion - inversion * toeplitz 1 v * inversion) * (inversion * seaInverse 1 u * inversion)) ^ k = inversion * (seaInverse 1 u * ((toeplitz 1 u - toeplitz 1 v) * seaInverse 1 u) ^ k) * inversion
      --> ⊢ … * … ^ (k + 1) = inversion * (seaInverse 1 u * … ^ (k + 1)) * inversion
      | succ k ih => rw [pow_succ, ← mul_assoc, ih]; ext1; /-> x✝ : Orbital  ⊢ (inversion * (seaInverse 1 u * … ^ k) * inversion * ((inversion * toeplitz 1 u * inversion - inversion * toeplitz 1 v * inversion) * (inversion * seaInverse 1 u * inversion))) x✝ = (inversion * (seaInverse 1 u * ((toeplitz 1 u - toeplitz 1 v) * seaInverse 1 u) ^ (k + 1)) * inversion) x✝ -/ simp [pow_succ]
    rw [← mul_pow_mul] at palindrome
    --> palindrome : star ((R * B) ^ k * R) = inversion * ((R * B) ^ k * R) * inversion
    rw [pow_succ, ← mul_assoc]
    --> ⊢ (trace ((R * B) ^ k * R * B)).im = 0
    generalize (R * B) ^ k * R = C at palindrome
    --> C : Orbital →L[ℂ] Orbital;  palindrome : star C = inversion * C * inversion  ⊢ (trace (C * B)).im = 0
    rw [← Complex.conj_eq_iff_im, ← star_star C, ← hsInner, mix, frame.hsInner_mixture int,
      ← integral_conj, ← integral_neg_eq_self]
    --> ⊢ ∫ (x : Space), (starRingEnd ℂ) ((u (-x) - v (-x)) * ⟪(star C) (fermiVec 1 (-x)), fermiVec 1 (-x)⟫) ∂volume = ∫ (x : Space), (u x - v x) * ⟪(star C) (fermiVec 1 x), fermiVec 1 x⟫ ∂volume
    refine congrArg _ (funext fun z => ?_)
    --> z : Space
    --> ⊢ (starRingEnd ℂ) ((u (-z) - v (-z)) * ⟪(star C) (fermiVec 1 (-z)), fermiVec 1 (-z)⟫) = (u z - v z) * ⟪(star C) (fermiVec 1 z), fermiVec 1 z⟫
    rw [map_mul, inner_conj_symm, inner_star_apply,
      show fermiVec 1 (-z) = inversion (fermiVec 1 z) from
        (transport_fermiVec (LinearIsometryEquiv.neg ℝ).toAffineIsometryEquiv z).symm]
    --> ⊢ (starRingEnd ℂ) (u (-z) - v (-z)) * ⟪C (inversion (fermiVec 1 z)), inversion (fermiVec 1 z)⟫ = …
    simp [odd.neg, hv.neg, palindrome, inner_inversion]
  -- Now use Plemelj's series.
  have hA := (mix ▸ frame.isTraceClass_mixture int).mul_left R
  --> hA : IsTraceClass (R * B)
  have small : ‖B‖ ≤ ‖kickVec u - kickVec v‖ := by
    simpa [B, toeplitz_eq, hu.1, hv.1, mul_sub] using
      ((hsLe_localOp (v := kickVec u - kickVec v) le_rfl).contract_left
        (norm_fermiProj_le (kF := 1))).norm_le
  obtain ⟨δ, series, e⟩ := hA.fredholmDet_one_sub ((norm_mul_le_of_le le_rfl small).trans_lt h)
  --> δ : ℂ;  series : HasSum (fun k => trace ((R * B) ^ (k + 2)) / ↑(k + 2)) δ
  --> e : fredholmDet (1 - R * B) = Complex.exp (-(trace (R * B) + δ))
  have : δ.im = 0 := (Complex.hasSum_im series).unique
    (by simp only [Complex.div_natCast_im, real, zero_div, hasSum_zero])
  refine ⟨(-(trace (R * B) + δ)).re, ?_⟩
  --> ⊢ seaDet 1 v = seaDet 1 u * ↑(rexp (-(trace (R * B) + δ)).re)
  rw [Complex.ofReal_exp,
    Complex.conj_eq_iff_re.1 (Complex.conj_eq_iff_im.2 (by simpa [this] using real 0)), ← e,
    hu.seaDet_eq, hv.seaDet_eq, ← (hu.hasDet 1).fredholmDet_mul (HasDet.one.sub hA), mul_one_sub,
    ← mul_assoc, hu.mul_inverse, one_mul, sub_sub_cancel]

end Jellium.Sharp.Sea

end

end Jellium.Upper.Sharp.Sea.Algebra

section Jellium.Upper.Sharp.Sea.Momentum

/-!
# Functions of the momentum

A bounded function of the momentum multiplies the amplitudes of an orbital. Orbitals with integrable
amplitudes are dense, so all its properties follow from that.

`HasHat v f` says that `v` has the amplitudes `f`. We define the Fourier multiplier `momOp g`, and
its restriction `seaOp g` to the sea. The folder `Wake` uses them to weight a pair with its energy.
-/

open MeasureTheory Real Metric Jellium.Math Jellium.Kick Jellium.Dipoles
open Jellium.Growth (ν ν_pos ν_eq)
open scoped Shortcuts ComplexConjugate ComplexInnerProductSpace FourierTransform

noncomputable section

namespace Jellium.Sharp.Sea

attribute [fun_prop] IsBdd IsBdd.const IsBdd.mul IsBdd.add IsBdd.sub IsBdd.conjugate

/-- `g` within the ball of radius `R`. -/
def inBall (R : ℝ) (g : Space → ℂ) (k : Space) : ℂ := if ‖k‖ < R then g k else 0

variable {v w : Orbital} {f g g' : Space → ℂ} {R C : ℝ}

theorem inBall_eq : inBall R g = (ball 0 R).indicator g := by ext; /-> x✝ : Space  ⊢ inBall R g x✝ = (ball 0 R).indicator g x✝ -/ simp [inBall, Set.indicator]

@[fun_prop]
theorem isBdd_inBall (hg : Continuous g) : IsBdd fun k => inBall R g k := by
  obtain ⟨C, le⟩ := (isCompact_closedBall 0 R).exists_bound_of_continuousOn hg.continuousOn
  --> C : ℝ;  le : ∀ x ∈ closedBall 0 R, ‖g x‖ ≤ C
  refine ⟨inBall_eq ▸ hg.measurable.indicator measurableSet_ball, max C 0, fun k => ?_⟩
  --> k : Space  ⊢ ‖inBall R g k‖ ≤ max C 0
  unfold inBall
  --> ⊢ ‖if ‖k‖ < R then g k else 0‖ ≤ max C 0
  split_ifs with h
  --> h : ‖k‖ < R  ⊢ ‖g k‖ ≤ max C 0
  exacts [le_max_of_le_left (le k (mem_closedBall_zero_iff.2 h.le)), by simp]

theorem memLp_of_isBdd (h : IsBdd g) : MemLp g ⊤ :=
  h.bounded.elim fun C le => memLp_top_of_bound h.measurable.aestronglyMeasurable C (.of_forall le)

theorem memLp_comp_smul {p : ENNReal} (h : MemLp f p) (hR : R ≠ 0) : MemLp (f <| R • ·) p :=
  .comp_of_map (by rw [Measure.map_addHaar_smul _ hR]; exact h.smul_measure (by simp)) (by fun_prop)

/-- The unitary Fourier transform. -/
theorem exists_fourier :
    ∃ U : Orbital ≃ₗᵢ[ℂ] Orbital, ∀ {x f}, Integrable f → MemLp f 2 →
      HasValues x (fun ξ => (2 * π) ^ 3 * f ((2 * π) • ξ)) → HasHat (U x) f := by
  obtain ⟨U, hU⟩ :
      ∃ U : Orbital ≃ₗᵢ[ℂ] Orbital, ∀ x, Integrable x.toFun → (U x).toFun =ᵐ[volume] 𝓕 x.toFun := by
    unfold Orbital.toFun
    --> ⊢ ∃ U, ∀ (x : Orbital), Integrable (↑↑x) volume → ↑↑(U x) =ᵐ[volume] 𝓕 ↑↑x
    exact ⟨Lp.fourierTransformₗᵢ Space ℂ, fun (x : Lp ℂ 2 volume) h => by
      --> x : ↥(Lp ℂ 2 volume);  h : Integrable (↑↑x) volume
      --> ⊢ ↑↑((Lp.fourierTransformₗᵢ Space ℂ) x) =ᵐ[volume] 𝓕 ↑↑x
      simpa using! fourier_toLp_ae_eq h (Lp.memLp x)⟩
  refine ⟨U, fun {x f} one two is => ⟨one, two, (hU x ?_).mono fun z e => ?_⟩⟩
  --> x : Orbital;  f : Space → ℂ;  one : Integrable f volume;  two : MemLp f 2 volume
  --> is : HasValues x fun ξ => (2 * ↑π) ^ 3 * f ((2 * π) • ξ)  ⊢ Integrable x.toFun volume
  · exact (((one.comp_smul two_pi_pos.ne').const_mul _).const_mul _).congr is.symm
  --> x : Orbital;  f : Space → ℂ;  one : Integrable f volume;  two : MemLp f 2 volume
  --> is : HasValues x fun ξ => (2 * ↑π) ^ 3 * f ((2 * π) • ξ);  z : Space;  e : (U x).toFun z = 𝓕 x.toFun z
  --> ⊢ (U x).toFun z = (fun z => ↑√ν * hat f z) z
  have scale := volume.integral_comp_smul_of_nonneg (fun k => fourierWave z k * f k) _
    (hR := two_pi_pos.le)
  --> scale : ∫ (x : Space), fourierWave z ((2 * π) • x) * f ((2 * π) • x) = ((2 * π) ^ Module.finrank ℝ Space)⁻¹ • ∫ (x : Space), fourierWave z x * f x
  rw [e, fourier_congr_ae is, ← inv_smul_smul₀ two_pi_pos.ne' z, ← hat_eq_fourier,
    inv_smul_smul₀ two_pi_pos.ne', hat_const_mul, hat_const_mul]
  --> ⊢ ↑√ν * ((2 * ↑π) ^ 3 * hat (fun ξ => f ((2 * π) • ξ)) ((2 * π) • z)) = (fun z => ↑√ν * hat f z) z
  simp [hat, fourierWave_smul, scale]

/-- Superpositions of plane waves are dense. -/
@[elab_as_elim]
theorem HasHat.induction {P : Orbital → Prop} (v : Orbital) (closed : IsClosed {v | P v})
    (wave : ∀ v f, HasHat v f → P v) : P v := by
  obtain ⟨U, hU⟩ := exists_fourier
  --> U : Orbital ≃ₗᵢ[ℂ] Orbital
  --> hU : ∀ {x : Orbital} {f : Space → ℂ}, Integrable f volume → MemLp f 2 volume → (HasValues x fun ξ => (2 * ↑π) ^ 3 * f ((2 * π) • ξ)) → HasHat (U x) f
  have dense : Dense {x : Orbital | Integrable x.toFun} := by
    unfold Orbital.toFun
    --> ⊢ Dense {x | Integrable (↑↑x) volume}
    exact (SchwartzMap.denseRange_toLpCLM (E := Space) (F := ℂ) (p := 2) (μ := volume)
      (by simp)).mono
      (Set.range_subset_iff.2 fun f => f.integrable.congr (f.coeFn_toLp ..).symm)
  refine U.surjective.forall.2 (dense.induction (fun x hx => ?_) (closed.preimage U.continuous)) v
  --> x : Orbital;  hx : x ∈ {x | Integrable x.toFun volume}  ⊢ P (U x)
  have ne := inv_ne_zero two_pi_pos.ne'
  --> ne : (2 * π)⁻¹ ≠ 0
  refine wave _ _ (hU ((Integrable.comp_smul hx ne).const_mul (√ν * (2 * π) ^ 3 : ℂ)⁻¹)
    ((memLp_comp_smul x.memLp ne).const_mul _) (.of_forall fun ξ => ?_))
  --> ξ : Space
  --> ⊢ x.toFun ξ = (fun z => ↑√ν * (fun ξ => (2 * ↑π) ^ 3 * ((↑√ν * (2 * ↑π) ^ 3)⁻¹ * x.toFun ((2 * π)⁻¹ • (2 * π) • ξ))) z) ξ
  simp only [inv_smul_smul₀ two_pi_pos.ne']
  --> ⊢ x.toFun ξ = ↑√ν * ((2 * ↑π) ^ 3 * ((↑√ν * (2 * ↑π) ^ 3)⁻¹ * x.toFun ξ))
  have := root_ne_zero
  --> this : ↑√ν ≠ 0
  field

/-- Two operators are equal if they agree on superpositions of plane waves. -/
theorem ext_waves {A B : Op} (h : ∀ v f, HasHat v f → A v = B v) : A = B :=
  ContinuousLinearMap.ext fun v => HasHat.induction v (isClosed_eq A.continuous B.continuous) h

theorem ext_inner_waves (h : ∀ x f, HasHat x f → ⟪x, v⟫ = ⟪x, w⟫) : v = w :=
  ext_inner_left ℂ fun x => HasHat.induction x (isClosed_eq (by fun_prop) (by fun_prop)) h

/-- Multiplication by a bounded function of the momentum. -/
def momOp (g : Space → ℂ) : Op :=
  letI U := exists_fourier.choose.toContinuousLinearEquiv
  U * mulOp (g <| (2 * π) • ·) * U.symm

theorem norm_momOp_le (le : ∀ k, ‖g k‖ ≤ C) (hg : IsBdd g := by fun_prop) : ‖momOp g‖ ≤ C :=
  (momOp g).opNorm_le_bound ((norm_nonneg _).trans (le 0)) fun v =>
    (exists_fourier.choose.norm_map _).trans_le (norm_mulOp_apply_le (memLp_of_isBdd (hg.comp _))
      (fun _ => le _) (exists_fourier.choose.symm.norm_map v).le)

namespace HasHat

variable (h : HasHat v f)
include h

theorem congr (e : ∀ k, f k = g k) : HasHat v g := funext e ▸ h

theorem add (h' : HasHat w g) : HasHat (v + w) fun k => f k + g k :=
  ⟨h.integrable.add h'.integrable, h.memLp.add h'.memLp,
    (h.is.add h'.is).congr fun z => (hat_add h.integrable h'.integrable z).symm⟩

theorem sub (h' : HasHat w g) : HasHat (v - w) fun k => f k - g k := by
  simpa [sub_eq_add_neg] using h.add (h'.smul (-1))

/-- The integrability of amplitudes survives a bounded factor. -/
theorem of_mul (hg : IsBdd g) (is : HasValues w (hat fun k => g k * f k)) :
    HasHat w fun k => g k * f k :=
  ⟨h.integrable.mul_of_top_right (memLp_of_isBdd hg), (memLp_of_isBdd hg).fun_mul h.memLp, is⟩

theorem mul (g : Space → ℂ) (hg : IsBdd g := by fun_prop) :
    HasHat (momOp g v) fun k => g k * f k := by
  have is := hasValues_orbitalOf ((memLp_comp_smul h.memLp two_pi_pos.ne').const_mul ((2 * π) ^ 3))
  --> is : HasValues (orbitalOf fun x => (2 * ↑π) ^ 3 * f ((2 * π) • x)) fun x => (2 * ↑π) ^ 3 * f ((2 * π) • x)
  rw [h.unique (exists_fourier.choose_spec h.integrable h.memLp is) fun _ => rfl]
  --> ⊢ HasHat ((momOp g) (exists_fourier.choose (orbitalOf fun x => (2 * ↑π) ^ 3 * f ((2 * π) • x)))) fun k => g k * f k
  refine exists_fourier.choose_spec (h.integrable.mul_of_top_right (memLp_of_isBdd hg))
    ((memLp_of_isBdd hg).fun_mul h.memLp) ?_
  --> ⊢ HasValues (↑(mulOp fun x => g ((2 * π) • x)) (↑↑(↑exists_fourier.choose).symm …)) fun ξ => (2 * ↑π) ^ 3 * (g ((2 * π) • ξ) * f ((2 * π) • ξ))
  simpa [mul_left_comm] using is.mul (memLp_of_isBdd (hg.comp ((2 * π) • ·)))

theorem proj : HasHat (𝐏 v) (inBall 1 f) := by
  rw [inBall_eq]
  --> ⊢ HasHat (𝐏 v) ((ball 0 1).indicator f)
  exact ⟨h.integrable.indicator measurableSet_ball,
    h.memLp.indicator measurableSet_ball.nullMeasurableSet,
    by simpa only [HasValues, h.inner_fermiVec] using toFun_fermiProj 1 v⟩

theorem conjugate : HasHat (bar v) fun k => conj (f (-k)) :=
  have turn {p} (h : MemLp f p) : MemLp (fun k => conj (f (-k))) p :=
    h.star.comp_measurePreserving (Measure.measurePreserving_neg (G := Space) volume)
  ⟨memLp_one_iff_integrable.1 (turn (memLp_one_iff_integrable.2 h.integrable)), turn h.memLp,
    h.is.conjugate.congr fun z => by rw [conj_hat, ← hat_comp_neg]⟩

/-- A rigid motion turns the amplitudes, and gives them a phase. -/
theorem transport (T : RigidMotion) :
    HasHat (transport T v) fun k => fourierWave k (-T 0) * f (T.linearIsometryEquiv.symm k) := by
  have turn := T.linearIsometryEquiv.symm.measurePreserving
  --> turn : MeasurePreserving (⇑(AffineIsometryEquiv.linearIsometryEquiv T).symm) volume volume
  refine ⟨integrable_fourierWave_mul (turn.integrable_comp_of_integrable h.integrable),
    (memLp_of_isBdd ⟨by fun_prop, 1, by simp⟩).fun_mul (h.memLp.comp_measurePreserving turn),
    (h.is.transport T).congr fun z => ?_⟩
  --> z : Space  ⊢ hat f ((AffineIsometryEquiv.symm T) z) = hat (fun k => …) z
  have key := hat_comp_isometry f T.linearIsometryEquiv.symm (z - T 0)
  --> key : hat (f ∘ ⇑(AffineIsometryEquiv.linearIsometryEquiv T).symm) (z - T 0) = hat f ((AffineIsometryEquiv.linearIsometryEquiv T).symm (z - T 0))
  conv_rhs at key => rw [motion_sub, sub_zero, T.linearIsometryEquiv.symm_apply_apply]
  --> key : hat (f ∘ ⇑(AffineIsometryEquiv.linearIsometryEquiv T).symm) (z - T 0) = hat f ((AffineIsometryEquiv.symm T) z)
  rw [← key]
  --> ⊢ hat (f ∘ ⇑…) (z - T 0) = hat (fun k => fourierWave k (-T 0) * f ((AffineIsometryEquiv.linearIsometryEquiv T).symm k)) z
  simp only [hat, fourierWave_comm (_ + _), fourierWave_comm z, sub_eq_add_neg, fourierWave_add,
    mul_assoc]
  --> ⊢ ∫ (x : Space), fourierWave x z * (fourierWave x (-T 0) * … x) = ∫ (x : Space), fourierWave x z * (fourierWave x (-T 0) * f (… x))
  rfl

end HasHat

attribute [irreducible] momOp

/-- The free hole contains all plane waves of the sea equally. -/
theorem hasHat_freeHole (z : Space) :
    HasHat (freeHole z) (inBall 1 fun k => 3 / (4 * π) * fourierWave k (-z)) := by
  have hole : HasHat ((√ν : ℂ) • fermiVec 1 z) (fermiWave 1 z) :=
    ⟨integrable_fermiWave 1 z, memLp_fermiWave 1 z 2,
      (Orbital.toFun_smul ..).trans
        ((toFun_fermiVec 1 z).mono fun z e => by simp [e, hat_fermiWave])⟩
  convert hole.smul (ν : ℂ)⁻¹ using 2 with k
  --> ⊢ freeHole z = (↑ν)⁻¹ • ↑√ν • fermiVec 1 z
  · rw [fermiVec_eq, ← root_sq]; match_scalars; /-> ⊢ 1 = (↑√ν ^ 2)⁻¹ * (↑√ν * ↑√ν) -/ grind [root_ne_zero]
  --> k : Space  ⊢ inBall 1 (fun k => 3 / (4 * ↑π) * fourierWave k (-z)) k = (↑ν)⁻¹ * fermiWave 1 z k
  · by_cases h : ‖k‖ < 1 <;> simp [inBall, fermiWave, h, ν_eq]; /-> h : ‖k‖ < 1  ⊢ 3 / (4 * ↑π) * fourierWave k (-z) = 6 * ↑π ^ 2 * (((2 * ↑π) ^ 3)⁻¹ * fourierWave k (-z)) -/ field

theorem star_momOp (hg : IsBdd g := by fun_prop) : star (momOp g) = momOp fun k => conj (g k) :=
  ext_waves fun _ _ h => ext_inner_waves fun _ _ h' => by
    --> ⊢ ⟪x✝¹, (star (momOp g)) x✝³⟫ = ⟪x✝¹, (momOp fun k => (starRingEnd ℂ) (g k)) x✝³⟫
    rw [inner_star_apply, (h'.mul g).inner h, h'.inner (h.mul _)]
    --> ⊢ 4 * ↑π / 3 * ∫ (k : Space), (starRingEnd ℂ) (g k * x✝ k) * x✝² k = 4 * ↑π / 3 * ∫ (k : Space), (starRingEnd ℂ) (x✝ k) * ((starRingEnd ℂ) (g k) * x✝² k)
    simp only [map_mul, mul_assoc, mul_left_comm (conj (g _))]

theorem star_momOp_inBall (hg : Continuous g := by fun_prop) :
    star (momOp (inBall R g)) = momOp (inBall R fun k => conj (g k)) :=
  (star_momOp (isBdd_inBall hg)).trans (congrArg _ (by ext; /-> x✝ : Space  ⊢ (starRingEnd ℂ) (inBall R g x✝) = inBall R (fun k => (starRingEnd ℂ) (g k)) x✝ -/ simp [inBall, apply_ite conj]))

/-! ### Functions of a hole's momentum -/

/-- A continuous function of the momentum, within the sea. -/
def seaOp (g : Space → ℂ) : Op := momOp (inBall 1 g)

theorem HasHat.sea (h : HasHat v f) (g : Space → ℂ) (hg : Continuous g := by fun_prop) :
    HasHat (seaOp g v) (inBall 1 fun k => g k * f k) := (h.mul _).congr (by simp [inBall])

theorem seaOp_one : seaOp (fun _ => 1) = 𝐏 :=
  ext_waves fun _ _ h => (h.sea _).unique h.proj (by simp)

theorem seaOp_mul (hg : Continuous g := by fun_prop) (hg' : Continuous g' := by fun_prop) :
    seaOp g * seaOp g' = seaOp fun k => g k * g' k :=
  ext_waves fun _ _ h => ((h.sea g').sea g).unique (h.sea _) (by grind [inBall])

theorem star_seaOp (hg : Continuous g := by fun_prop) :
    star (seaOp g) = seaOp fun k => conj (g k) := star_momOp_inBall

theorem isTransported_seaOp (T : RigidMotion) (hg : Continuous g := by fun_prop) :
    IsTransported T (seaOp g) (seaOp fun k => g (T.linearIsometryEquiv.symm k)) := fun v =>
  HasHat.induction v (isClosed_eq (by fun_prop) (by fun_prop)) fun _ _ h =>
    ((h.transport T).sea _).unique ((h.sea g).transport T) (by simp [inBall, mul_left_comm])

/-- If `A` is complex symmetric, then `g(k) A` and its transpose `A g(-k)` have the same
diagonal. -/
theorem diagonal_seaOp_mul {A : Op} (hA : IsHS A) (sea : 𝐏 * A = A)
    (symm : ∀ v w, pairing (A v) w = pairing v (A w)) (hg : Continuous g := by fun_prop) :
    diagonal (seaOp g * A) = diagonal (A * seaOp fun k => g (-k)) := by
  have real (w z) : seaValue w z = pairing (freeHole z) w := by
    simp [seaValue, freeHole, smul_pairing, pairing_fermiVec, mul_comm]
  convert (hasValues_diagonal_proj ((hA.mul_left (seaOp g)).mul_left 𝐏)).unique
    (hasValues_diagonal_proj ((hA.mul_right (seaOp fun k => g (-k))).mul_left 𝐏))
    fun z => ?_ using 2
  --> ⊢ seaOp g * A = 𝐏 * (seaOp g * A)
  · rw [← mul_assoc, ← seaOp_one, seaOp_mul]; /-> ⊢ seaOp g * A = (seaOp fun k => 1 * g k) * A -/ simp
  --> ⊢ (A * seaOp fun k => g (-k)) = 𝐏 * (A * seaOp fun k => g (-k))
  · rw [← mul_assoc, sea]
  --> z : Space
  --> ⊢ seaValue ((seaOp g * A) (freeHole z)) z = seaValue ((A * seaOp fun k => g (-k)) (freeHole z)) z
  rw [real, real, mul_apply_eq_comp, mul_apply_eq_comp, ← symm, pairing_comm (A _),
    pairing_eq_inner, pairing_eq_inner, ← star_star (seaOp g), inner_star_apply, star_seaOp,
    ((hasHat_freeHole z).conjugate.sea fun k => conj (g k)).unique
      ((hasHat_freeHole z).sea fun k => g (-k)).conjugate fun k => ?_]
  --> k : Space
  --> ⊢ inBall 1 (fun k => (starRingEnd ℂ) (g k) * (starRingEnd ℂ) (inBall 1 (fun k => 3 / (4 * ↑π) * fourierWave k (-z)) (-k))) k = (starRingEnd ℂ) (inBall 1 (fun k => g (-k) * inBall 1 (fun k => 3 / (4 * ↑π) * fourierWave k (-z)) k) (-k))
  by_cases h : ‖k‖ < 1 <;> simp [inBall, h]

end Jellium.Sharp.Sea

end

end Jellium.Upper.Sharp.Sea.Momentum

section Jellium.Upper.Dipoles.Packets

/-!
# Charges with random amplitudes

If the correlation of some charges is a covariance, their Coulomb energy is positive. We measure
spectral densities with wide wave packets.

The energy is `∫ d³q / (2 π) ^ 3 (4 π / q²) S(q)`, where `S` is the structure factor of the charges,
here called `crossPower`. Within a Gaussian window, `S(q)` is the variance of a wave packet, and so
positive. Then we let the window widen. This is why a larger kernel has a larger energy.

## Main statements

* `coupling_eq_crossPower`: the formula for the energy.
* `IsCovariance.crossPower_nonneg` and `tendsto_crossPower`: positivity in a window, and the limit.
-/

open MeasureTheory Filter Topology Real Jellium.Math
open scoped Shortcuts ComplexConjugate

noncomputable section

namespace Jellium.Dipoles

/-- The axis and the centre of a charge. -/
abbrev Pose := Space × Space

/-- A correlation as a kernel. Reversing the second axis makes it Hermitian. -/
def poseKernel (f : Space × Space → Space → ℂ) (x y : Pose) : ℂ := f (x.1, -y.1) (x.2 - y.2)

/-- The spectral density of two charges whose amplitudes have the covariance `f`. -/
def crossPower (ρ ρ' : Charge) (f : Space × Space → Space → ℂ) (q : Space) : ℂ :=
  ∫ p, ρ p.1 q * conj (ρ' p.2 q) * hat (f (p.1, p.2)) q ∂𝕊²

/-- The mean of a kernel at the distance `r`, in a Gaussian window. -/
def blurred (a : ℝ) (K : Pose → Pose → ℂ) (p : Space × Space) (r : Space) : ℂ :=
  ∫ y, (gaussian a y * gaussian a (y + r) / gaussianMass (a + a) : ℝ) * K (p.1, y + r) (p.2, y)

variable {ι : Type} {ρ ρ' : Charge} {f g : Space × Space → Space → ℂ} {K L : Pose → Pose → ℂ}
  {a c Λ Λ' : ℝ}

theorem IsFamily.isBdd_power (hf : IsFamily f) (h : ρ.Bdd) (h' : ρ'.Bdd) (q : Space) :
    IsBdd fun p : Dir × Dir => ρ p.1 q * conj (ρ' p.2 q) * hat (f (p.1, p.2)) q :=
  ((h.comp fun p : Dir × Dir => (p.1.1, q)).mul
    (h'.comp fun p : Dir × Dir => (p.2.1, q)).conjugate).mul (hf.dirs.isBdd_hat.comp (·, q))

/-- The energy is an integral of the spectral density. -/
theorem coupling_eq_crossPower (h : ρ.Bdd) (h' : ρ'.Bdd) (hr : ∀ n q, ρ' (-n) (-q) = conj (ρ' n q))
    (hf : IsFamily f) :
    Integrable (fun q => coulombHat q * crossPower ρ ρ' (fun p => f (p.1, -p.2)) q) ∧
    coupling ρ ρ' f =
      (((2 * π) ^ 3)⁻¹ : ℝ) * ∫ q, coulombHat q * crossPower ρ ρ' (fun p => f (p.1, -p.2)) q := by
  -- Reverse the second axis, which conjugates its charge.
  have e (q) : crossPower ρ ρ' (fun p => f (p.1, -p.2)) q =
      ∫ p, ρ p.1 q * ρ' p.2 (-q) * hat (f (p.1, p.2)) q ∂𝕊² := by
    refine (integral_prod _ (integrable_of_isBdd
      ((hf.comp fun p : Space × Space => (p.1, -p.2)).isBdd_power h h' q))).trans
      (.trans ?_ (integral_prod _
        (integrable_of_isBdd (((h.pair h').mul hf.dirs.isBdd_hat).comp (·, q)))).symm)
    --> ⊢ ∫ (x : Dir), ∫ (y : Dir), ρ (↑(x, y).1) q * (starRingEnd ℂ) (ρ' (↑(x, y).2) q) * hat (f ((↑(x, y).1, ↑(x, y).2).1, -(↑(x, y).1, ↑(x, y).2).2)) q ∂𝕊 ∂𝕊 = ∫ (x : Dir), ∫ (y : Dir), ρ ↑((x, y), q).1.1 ((x, y), q).2 * ρ' (↑((x, y), q).1.2) (-((x, y), q).2) * hat (f (↑((x, y), q).1.1, ↑((x, y), q).1.2)) ((x, y), q).2 ∂𝕊 ∂𝕊
    simp only [← hr]
    --> ⊢ ∫ (x : Dir), ∫ (y : Dir), ρ (↑x) q * ρ' (-↑y) (-q) * hat (f (↑x, -↑y)) q ∂𝕊 ∂𝕊 = ∫ (x : Dir), ∫ (y : Dir), ρ (↑x) q * ρ' (↑y) (-q) * hat (f (↑x, ↑y)) q ∂𝕊 ∂𝕊
    exact integral_congr_ae (.of_forall fun n =>
      integral_dir_comp (.neg ℝ) fun n' => ρ n q * ρ' n' (-q) * hat (f (n, n')) q)
  have hi := integrable_coupling h h' hf
  --> hi : Integrable (fun p => ↑(coulombHat p.2) * (ρ (↑p.1.1) p.2 * ρ' (↑p.1.2) (-p.2)) * hat (f (↑p.1.1, ↑p.1.2)) p.2) ((𝕊.prod 𝕊).prod volume)
  rw [coupling_eq h h' hf, integral_prod_symm _ hi]
  --> ⊢ … ∧ ↑((2 * π) ^ 3)⁻¹ * ∫ (y : Space), ∫ (x : Dir × Dir), ↑(coulombHat (x, y).2) * (ρ ↑(x, y).1.1 (x, y).2 * ρ' (↑(x, y).1.2) (-(x, y).2)) * hat (f (↑(x, y).1.1, ↑(x, y).1.2)) (x, y).2 ∂𝕊.prod 𝕊 = …
  simpa only [e, mul_assoc, integral_const_mul, and_true] using hi.integral_prod_right

/-- A Gaussian cutoff can be removed, by dominated convergence. -/
theorem tendsto_crossPower (h : ρ.Bdd) (h' : ρ'.Bdd) (hf : IsFamily f) (q : Space) :
    Tendsto (fun a => crossPower ρ ρ' (fun p r => gaussian (a / 2) r * f p r) q) (𝓝[>] 0)
      (𝓝 (crossPower ρ ρ' f q)) := by
  have one {a : ℝ} (ha : 0 < a) (r) :=
    (norm_gaussian _ _).trans_le (gaussian_le_one (half_pos ha).le r)
  --> one : ∀ {a : ℝ}, 0 < a → ∀ (r : Space), ‖↑(gaussian (a / 2) r)‖ ≤ 1
  have le {a : ℝ} (ha : 0 < a) (p r) :
      ‖fourierWave q r * (gaussian (a / 2) r * f p r)‖ ≤ ‖f p r‖ := by
    grw [norm_mul, norm_mul, norm_fourierWave, one ha, one_mul, one_mul]
  have family {a : ℝ} (ha : 0 < a) := hf.mul ⟨by fun_prop, 1, one ha⟩
  --> family : ∀ {a : ℝ}, 0 < a → IsFamily fun x r => ↑(gaussian (a / 2) r) * f x r
  obtain ⟨A, hA⟩ := h.bounded
  --> A : ℝ;  hA : ∀ (x : Space × Space), ‖ρ x.1 x.2‖ ≤ A
  obtain ⟨B, hB⟩ := h'.conjugate.bounded
  --> B : ℝ;  hB : ∀ (x : Space × Space), ‖(starRingEnd ℂ) (ρ' x.1 x.2)‖ ≤ B
  obtain ⟨C, hC⟩ := hf.integral_le
  --> C : ℝ;  hC : ∀ (x : Space × Space), Integrable (f x) volume ∧ ∫ (r : Space), ‖f x r‖ ≤ C
  refine tendsto_integral_filter_of_dominated_convergence (fun _ => A * B * C)
    (eventually_nhdsWithin_of_forall fun a ha =>
      ((family ha).isBdd_power h h' q).measurable.aestronglyMeasurable)
    (eventually_nhdsWithin_of_forall fun a ha => .of_forall fun p =>
      norm_mul_le_of_le (norm_mul_le_of_le (hA (p.1, q)) (hB (p.2, q)))
        ((norm_integral_le_of_norm_le (hC _).1.norm (.of_forall (le ha _))).trans (hC _).2))
    (integrable_const _) (.of_forall fun p => .const_mul _ ?_)
  --> p : Dir × Dir
  --> ⊢ Tendsto (fun n => hat ((fun p r => ↑(gaussian (n / 2) r) * f p r) (↑p.1, ↑p.2)) q) (𝓝[>] 0) (𝓝 (hat (f (↑p.1, ↑p.2)) q))
  exact tendsto_integral_filter_of_dominated_convergence _
    (eventually_nhdsWithin_of_forall
      fun a ha => (integrable_fourierWave_mul ((family ha).integrable _)).1)
    (eventually_nhdsWithin_of_forall fun a ha => .of_forall (le ha _)) (hC _).1.norm
    (.of_forall fun r => tendsto_nhdsWithin_of_tendsto_nhds
      (Continuous.tendsto' (by fun_prop) _ _ (by simp [gaussian_zero])))

/-! ### Wave packets -/

section Blurred

variable (ha : 0 < a)
include ha

theorem integral_window (r : Space) :
    Integrable (fun y => gaussian a y * gaussian a (y + r) / gaussianMass (a + a)) ∧
    ∫ y, gaussian a y * gaussian a (y + r) / gaussianMass (a + a) = gaussian (a / 2) r := by
  refine and_iff_right_of_imp (fun h => .of_integral_ne_zero (h ▸ (gaussian_pos _ _).ne')) |>.2 ?_
  --> ⊢ ∫ (y : Space), gaussian a y * gaussian a (y + r) / gaussianMass (a + a) = gaussian (a / 2) r
  rw [integral_div, integral_gaussian_mul_gaussian (add_pos ha ha),
    show a * a / (a + a) = a / 2 by field,
    mul_div_cancel_right₀ _ (gaussianMass_pos (add_pos ha ha)).ne']

/-- The window just multiplies a translation invariant kernel by a Gaussian. -/
theorem blurred_poseKernel :
    blurred a (poseKernel f) = fun p r => gaussian (a / 2) r * f (p.1, -p.2) r := by
  ext p r
  --> p : Space × Space;  r : Space
  --> ⊢ blurred a (poseKernel f) p r = ↑(gaussian (a / 2) r) * f (p.1, -p.2) r
  simp only [blurred, poseKernel, add_sub_cancel_left, integral_mul_const, integral_complex_ofReal,
    (integral_window ha r).2]

theorem norm_blurred_le (h : ∀ x y, ‖K x y‖ ≤ c) (p : Space × Space) (r : Space) :
    ‖blurred a K p r‖ ≤ gaussian (a / 2) r * c ∧ ‖blurred a K p r‖ ≤ c := by
  refine and_iff_left_of_imp (·.trans (mul_le_of_le_one_left ((norm_nonneg _).trans (h 0 0))
    (gaussian_le_one (half_pos ha).le r))) |>.2 ?_
  --> ⊢ ‖blurred a K p r‖ ≤ gaussian (a / 2) r * c
  rw [← (integral_window ha r).2, ← integral_mul_const]
  --> ⊢ ‖blurred a K p r‖ ≤ ∫ (a_1 : Space), gaussian a a_1 * gaussian a (a_1 + r) / gaussianMass (a + a) * c
  exact norm_integral_le_of_norm_le ((integral_window ha r).1.mul_const c) (.of_forall fun y =>
    norm_mul_le_of_le
      (Complex.norm_of_nonneg (by unfold gaussian gaussianMass; positivity)).le (h _ _))

variable (hK : IsBdd fun p : Pose × Pose => K p.1 p.2)
include hK

/-- The Gaussian window makes any bounded kernel integrable in the distance. -/
theorem isFamily_blurred : IsFamily (blurred a K) := by
  obtain ⟨hm, c, hc⟩ := hK
  --> hm : Measurable fun p => K p.1 p.2;  c : ℝ;  hc : ∀ (x : Pose × Pose), ‖K x.1 x.2‖ ≤ c
  have le := norm_blurred_le ha (Prod.forall.1 hc)
  --> le : ∀ (p : Space × Space) (r : Space), ‖blurred a (fun x y => K (x, y).1 (x, y).2) p r‖ ≤ gaussian (a / 2) r * c ∧ ‖blurred a (fun x y => K (x, y).1 (x, y).2) p r‖ ≤ c
  have m : Measurable fun p : (Space × Space) × Space => blurred a K p.1 p.2 :=
    (Measurable.stronglyMeasurable (f := fun p : ((Space × Space) × Space) × Space =>
        (gaussian a p.2 * gaussian a (p.2 + p.1.2) / gaussianMass (a + a) : ℝ) *
          K (p.1.1.1, p.2 + p.1.2) (p.1.1.2, p.2))
      (by unfold gaussian; fun_prop)).integral_prod_right'.measurable
  have i := (integrable_gaussian (half_pos ha)).mul_const c
  --> i : Integrable (fun x => gaussian (a / 2) x * c) volume
  exact ⟨⟨m, c, fun _ => (le _ _).2⟩, _, fun p =>
    have := i.mono' (m.of_uncurry_left (f := blurred a K) (x := p)).aestronglyMeasurable
      (.of_forall fun r => (le p r).1)
    ⟨this, integral_mono this.norm i fun r => (le p r).1⟩⟩

/-- The spectral density within a window is the kernel's expectation in a wave packet. -/
theorem hat_blurred (n n' q : Space) :
    ((gaussianMass (a + a))⁻¹ : ℝ) * ∫ p,
        wavePacket q a p.1 * conj (wavePacket q a p.2) * K (n, p.1) (n', p.2) ∂volume.prod volume =
      hat (blurred a K (n, n')) q := by
  have w := (isBdd_wavePacket q ha).2
  --> w : Integrable (wavePacket q a) volume
  have i := (hK.comp fun p : Space × Space => ((n, p.1), n', p.2)).integrable_mul
    (w.mul_prod (Complex.conjCLE.integrable_comp_iff.2 w))
  --> i : Integrable (fun x => wavePacket q a x.1 * Complex.conjCLE (wavePacket q a x.2) * K ((n, x.1), n', x.2).1 ((n, x.1), n', x.2).2) (volume.prod volume)
  have m := measurePreserving_add_prod (volume : Measure Space) volume
  --> m : MeasurePreserving (fun z => (z.1 + z.2, z.2)) (volume.prod volume) (volume.prod volume)
  rw [← m.map_eq, integral_map m.1.aemeasurable (by rw [m.map_eq]; /-> ⊢ AEStronglyMeasurable (fun p => …) (volume.prod volume) -/ exact i.1)]
  --> ⊢ ↑(gaussianMass (a + a))⁻¹ * ∫ (x : Space × Space), wavePacket q a (x.1 + x.2, x.2).1 * (starRingEnd ℂ) (wavePacket q a (x.1 + x.2, x.2).2) * K (n, (x.1 + x.2, x.2).1) (n', (x.1 + x.2, x.2).2) ∂volume.prod volume = hat (blurred a K (n, n')) q
  erw [integral_prod _ (m.integrable_comp_of_integrable i)]
  --> ⊢ ↑(gaussianMass (a + a))⁻¹ * ∫ (x : Space) (y : Space), ((fun x => wavePacket q a x.1 * Complex.conjCLE (wavePacket q a x.2) * K ((n, x.1), n', x.2).1 ((n, x.1), n', x.2).2) ∘ fun z => (z.1 + z.2, z.2)) (x, y) = hat (blurred a K (n, n')) q
  simp only [hat, blurred, ← integral_const_mul]
  --> ⊢ ∫ (a_1 : Space) (a_2 : Space), ↑(gaussianMass (a + a))⁻¹ * ((fun x => … * K (n, x.1) (n', x.2)) ∘ fun z => (z.1 + z.2, z.2)) (a_1, a_2) = ∫ (x : Space) (a_1 : Space), fourierWave q x * (↑(gaussian a a_1 * gaussian a (a_1 + x) / gaussianMass (a + a)) * K (n, a_1 + x) (n', a_1))
  refine integral_congr_ae (.of_forall fun r => integral_congr_ae (.of_forall fun y => ?_))
  --> r y : Space
  --> ⊢ (fun a_1 => ↑(gaussianMass (a + a))⁻¹ * … (r, a_1)) y = (fun a_1 => fourierWave q r * (↑(gaussian a a_1 * gaussian a (a_1 + r) / gaussianMass (a + a)) * K (n, a_1 + r) (n', a_1))) y
  simp only [Function.comp, Complex.conjCLE_apply, wavePacket, map_mul, conj_fourierWave,
    Complex.conj_ofReal, add_comm y,
    show fourierWave q r = fourierWave q (r + y) * fourierWave q (-y) by
      rw [← fourierWave_add, add_neg_cancel_right]]
  --> ⊢ ↑(gaussianMass (a + a))⁻¹ * (fourierWave q (r + y) * ↑(gaussian a (r + y)) * (fourierWave q (-y) * ↑(gaussian a y)) * K (n, r + y) (n', y)) = fourierWave q (r + y) * fourierWave q (-y) * (↑(gaussian a y * gaussian a (r + y) / gaussianMass (a + a)) * K (n, r + y) (n', y))
  push_cast; /-> ⊢ (↑(gaussianMass (a + a)))⁻¹ * … = … * (↑(gaussian a y) * ↑(gaussian a (r + y)) / ↑(gaussianMass (a + a)) * K (n, r + y) (n', y)) -/ ring

end Blurred

/-- The spectral density of a covariance is positive. -/
theorem _root_.Jellium.Math.IsCovariance.spectrum {K : ι → ι → Pose → Pose → ℂ}
    (h : IsCovariance K) (ha : 0 < a) (q : Space) :
    IsPSD fun x y : ι × Dir => hat (blurred a (K x.1 y.1) (x.2, y.2)) q :=
  ((IsCovariance.integral (K := fun (i j : ι × Dir) x y => K i.1 j.1 (i.2, x) (j.2, y))
    ⟨h.isPSD.comp fun x : (ι × Dir) × Space => (x.1.1, x.1.2.1, x.2),
      fun i j => (h.isBdd i.1 j.1).comp fun p : Space × Space => ((i.2.1, p.1), j.2.1, p.2)⟩
    (isBdd_wavePacket q ha).2).const_mul
    (inv_pos.2 (gaussianMass_pos (add_pos ha ha))).le).congr
    fun _ _ => hat_blurred ha (h.isBdd _ _) _ _ q

/-- In a window, the total structure factor of the charges is nonnegative. -/
theorem _root_.Jellium.Math.IsCovariance.crossPower_nonneg [Fintype ι] {K : ι → ι → Pose → Pose → ℂ}
    {ρ : ι → Charge} (h : IsCovariance K) (hρ : ∀ i, (ρ i).Bdd) (ha : 0 < a) (q : Space) :
    0 ≤ ∑ i, ∑ j, (crossPower (ρ i) (ρ j) (blurred a (K i j)) q).re := by
  simpa [crossPower] using ((IsCovariance.integral
    (K := fun i j (n n' : Dir) => ρ i n q * conj (ρ j n' q) * hat (blurred a (K i j) (n, n')) q)
    ⟨(h.spectrum ha q).scale fun x => ρ x.1 x.2 q,
      fun i j => (isFamily_blurred ha (h.isBdd i j)).isBdd_power (hρ i) (hρ j) q⟩
    (integrable_const (μ := 𝕊) 1)).nonneg 1 id).1

end Jellium.Dipoles

end

end Jellium.Upper.Dipoles.Packets

section Jellium.Upper.Sharp.Boson.Spectrum

/-!
# Pairs with a given total momentum

A superposition of particle-hole pairs has an *amplitude*, which is a Hilbert-Schmidt operator from
the sea to the particles. The map `hsMatrix` makes it a vector, `diagonal` gives its density, and
`excite` gives the amplitude `Q f P` of a local field `f`.

We want the part of an amplitude that has the total momentum `q`. But those pairs form a set of
measure zero, so we construct it abstractly. The overlap of two amplitudes is a function of their
distance, and by Bochner's theorem its Fourier transform at `q` is an inner product. In the
resulting Hilbert space, the *fibre*, all local fields are multiples of one density wave.

## Main statements

* `shortRangeWith_excite`: the overlap with a local field factorises at each momentum.
* `IsShortRange.exists_isFibre`: amplitudes with integrable densities and overlaps have a fibre at
  every `q ≠ 0`.
-/

open MeasureTheory Real Jellium.Math Jellium.Kick Jellium.Dipoles
open Jellium.Growth (ν ν_pos ν_eq)
open scoped Shortcuts ComplexConjugate ComplexInnerProductSpace

noncomputable section

namespace Jellium.Sharp.Sea

variable {A B : Op} {v w : Orbital} {f g G : Space → ℂ} {q : Space} {a : ℝ}

/-! ### Moving operators -/

/-- A rigid motion acts on operators by conjugation. -/
def transported (T : RigidMotion) : Op →ₗ[ℂ] Op := .mulLeftRight ℂ (transport T, transport T.symm)

/-- The translation by `r`. -/
def translation (r : Space) : RigidMotion := .constVAdd ℝ Space r

@[simp] theorem translation_apply (r x : Space) : translation r x = r + x := rfl

theorem transported_apply (T : RigidMotion) (A : Op) :
    transported T A = transport T * A * transport T.symm := rfl

theorem isTransported_transported (T : RigidMotion) (A : Op) :
    IsTransported T A (transported T A) :=
  fun v => congr(transport T (A $(transport_transport_symm v T.symm)))

theorem transported_transported (T T' : RigidMotion) (A : Op) :
    transported T (transported T' A) = transported (T'.trans T) A := by
  have comp (v) : transport (T'.trans T) v = transport T (transport T' v) :=
    (exists_hasValues v).elim fun _ h =>
      (h.transport _).unique ((h.transport T').transport T) fun _ => rfl
  exact (IsTransported.eq fun v => by
    --> v : Orbital
    --> ⊢ ((transported T) ((transported T') A)) ((transport (AffineIsometryEquiv.trans T' T)) v) = (transport (AffineIsometryEquiv.trans T' T)) (A v)
    rw [comp, comp, isTransported_transported, isTransported_transported]).symm

theorem isHS_transported (h : IsHS A) (T : RigidMotion) : IsHS (transported T A) :=
  (h.mul_left _).mul_right _

/-- A rigid motion is unitary for the Hilbert-Schmidt product. -/
theorem inner_transported (hA : IsHS A) (hB : IsHS B) (T : RigidMotion) :
    ⟪hsMatrix (transported T A), hsMatrix B⟫ = ⟪hsMatrix A, hsMatrix (transported T.symm B)⟫ := by
  have adjoint (T : RigidMotion) : star (transport T) = transport T.symm :=
    ContinuousLinearMap.ext fun v => ext_inner_left ℂ fun w => by
      --> v w : Orbital  ⊢ ⟪w, (star (transport T)) v⟫ = ⟪w, (transport (AffineIsometryEquiv.symm T)) v⟫
      rw [inner_star_apply, ← inner_transport w _ T, transport_transport_symm]
  rw [inner_hsMatrix (isHS_transported hA T) hB, inner_hsMatrix hA (isHS_transported hB _),
    transported_apply, transported_apply, hsInner_mul_left (hA.mul_left _) hB, mul_assoc,
    hsInner_mul_right A, adjoint, T.symm_symm]

/-- The density of an amplitude moves with it. -/
theorem diagonal_transported (h : IsHS A) (T : RigidMotion) :
    diagonal (transported T A) = transport T (diagonal A) :=
  ext_inner_left ℂ <| (transport_surjective T).forall.2 fun v => by
    --> ⊢ ⟪(transport T) v, diagonal ((transported T) A)⟫ = ⟪(transport T) v, (transport T) (diagonal A)⟫
    rw [inner_transport, diagonal, exists_diagonal.choose_spec, exists_diagonal.choose_spec,
      ← T.symm_symm, ← inner_transported (isHS_localOp _) h, transported_apply,
      (isTransported_localOp _ _).eq, transport_transport_symm]

/-! ### Transforms -/

/-- The Fourier transform of an integrable field. It is unitary for that measure on the momenta
which gives the Fermi ball the volume 1. -/
def transform (v : Orbital) (q : Space) : ℂ := √ν * hat v.toFun (-q)

theorem HasValues.integrable_iff (h : HasValues v f) : Integrable v.toFun ↔ Integrable f :=
  (integrable_congr h).trans (integrable_const_mul_iff root_ne_zero.isUnit f)

theorem HasValues.transform_eq (h : HasValues v f) (q : Space) :
    transform v q = ν * hat f (-q) := by
  rw [← root_sq, sq, mul_assoc, ← hat_const_mul]
  --> ⊢ transform v q = ↑√ν * hat (fun x => ↑√ν * f x) (-q)
  exact congrArg _ (integral_congr_ae (h.mono fun z => congrArg (_ * ·)))

theorem continuous_transform (h : Integrable v.toFun) : Continuous (transform v) :=
  ((continuous_hat h).comp continuous_neg).const_mul _

/-- The transform turns with its field. -/
theorem transform_transport (U : Space ≃ₗᵢ[ℝ] Space) (v : Orbital) (q : Space) :
    transform (transport U.toAffineIsometryEquiv v) (U q) = transform v q := by
  obtain ⟨f, h⟩ := exists_hasValues v
  --> f : Space → ℂ;  h : HasValues v f
  rw [(h.transport _).transform_eq, h.transform_eq, ← map_neg U, ← hat_comp_isometry]
  --> ⊢ ↑ν * hat ((fun z => f (U.toAffineIsometryEquiv.symm z)) ∘ ⇑U) (-q) = ↑ν * hat f (-q)
  congr 2
  --> ⊢ (fun z => f (U.toAffineIsometryEquiv.symm z)) ∘ ⇑U = f
  exact funext fun z => congrArg f (U.toAffineIsometryEquiv.symm_apply_apply z)

/-- **Bochner's theorem.** If `f (r - s)` is the inner product of two vectors `x s` and `x r`, then
`f` has a nonnegative Fourier transform. -/
theorem hat_nonneg {H : Type} [NormedAddCommGroup H] [InnerProductSpace ℂ H] {x : Space → H}
    (hb : IsBdd f) (hf : Integrable f) (e : ∀ r s, f (r - s) = ⟪x s, x r⟫) : 0 ≤ (hat f q).re := by
  have one : Charge.Bdd fun _ _ => 1 := .const 1
  -- A Gram matrix is a positive kernel, so it is positive on every wave packet.
  --> one : Charge.Bdd fun x x_1 => 1
  have psd : IsCovariance fun _ _ : Unit => poseKernel fun _ => f := by
    refine ⟨⟨fun c p => ?_⟩, fun _ _ => hb.comp fun p : Pose × Pose => p.1.2 - p.2.2⟩
    --> c : ι✝ → ℂ;  p : ι✝ → Unit × Pose
    --> ⊢ 0 ≤ ∑ i, ∑ j, c i * (starRingEnd ℂ) (c j) * poseKernel (fun x => f) (p i).2 (p j).2
    convert Complex.zero_le_real.2 (sq_nonneg ‖∑ i, c i • x (p i).2.2‖)
    --> ⊢ … = ↑(‖∑ i, c i • x (p i).2.2‖ ^ 2)
    refine .trans ?_ ((inner_self_eq_norm_sq_to_K (∑ i, c i • x (p i).2.2)).trans (by simp))
    --> ⊢ … = ⟪∑ i, c i • x (p i).2.2, ∑ i, c i • x (p i).2.2⟫
    simp only [poseKernel, e, inner_sum, sum_inner, inner_smul_right, inner_smul_left, mul_assoc,
      Finset.mul_sum]
  -- The transform at `q` is the limit of that for ever wider packets.
  --> psd : IsCovariance fun x x_1 => poseKernel fun x => f
  simpa [crossPower] using ge_of_tendsto
    ((Complex.continuous_re.tendsto _).comp
      (tendsto_crossPower (f := fun _ => f) one one ⟨hb.comp Prod.snd, _, fun _ => ⟨hf, le_rfl⟩⟩ q))
    (b := 0) (eventually_nhdsWithin_of_forall fun a ha => by
      --> a : ℝ;  ha : a ∈ Set.Ioi 0
      --> ⊢ 0 ≤ (Complex.re ∘ fun a => crossPower (fun x x_1 => 1) (fun x x_1 => 1) (fun p r => ↑(gaussian (a / 2) r) * f r) q) a
      simpa [blurred_poseKernel ha] using psd.crossPower_nonneg (fun _ => one) ha q)

/-! ### Spectra -/

/-- The Hilbert-Schmidt product of `A` with the translate of `B` by `r`. -/
def overlapAt (A B : Op) (r : Space) : ℂ := ⟪hsMatrix A, hsMatrix (transported (translation r) B)⟫

/-- The overlap of those parts of `A` and `B` that have the total momentum `q`. Up to a factor, it
is the Fourier transform of `overlapAt`. -/
def crossSpectrum (A B : Op) (q : Space) : ℂ := ν * hat (overlapAt A B) q

/-- The amplitudes of particle-hole pairs with an integrable density. -/
def pairSpace : Submodule ℂ Op where
  carrier := {A | IsHS A ∧ 𝐏 * A = 0 ∧ Integrable (diagonal A).toFun}
  zero_mem' := ⟨IsTraceClass.zero.isHS, by simp [HasValues.zero.integrable_iff]⟩
  add_mem' h h' := ⟨h.1.add h'.1, by simp [mul_add, h.2, h'.2],
    by simpa using (h.2.2.add h'.2.2).congr (Orbital.toFun_add _ _).symm⟩
  smul_mem' c _ h := ⟨h.1.smul c, by simp [h.2],
    by simpa using (h.2.2.smul c).congr (Orbital.toFun_smul _ _).symm⟩

/-- The operators whose overlap with `A` is integrable over their distance. -/
def shortRangeWith (A : Op) : Submodule ℂ Op where
  carrier := {B | Measurable (overlapAt A B) ∧ Integrable (overlapAt A B)}
  zero_mem' := by unfold overlapAt; /-> ⊢ 0 ∈ {B | (Measurable fun r => ⟪hsMatrix A, hsMatrix ((transported (translation r)) B)⟫) ∧ Integrable (fun r => ⟪hsMatrix A, hsMatrix ((transported (translation r)) B)⟫) volume} -/ simp
  add_mem' h h' := by
    --> ⊢ a✝ + b✝ ∈ {B | Measurable (overlapAt A B) ∧ Integrable (overlapAt A B) volume}
    simpa +unfoldPartialApp [overlapAt] using And.intro (h.1.fun_add h'.1) (h.2.fun_add h'.2)
  smul_mem' c _ h := by
    --> ⊢ c • x✝ ∈ {B | Measurable (overlapAt A B) ∧ Integrable (overlapAt A B) volume}
    simpa +unfoldPartialApp [overlapAt] using And.intro (h.1.const_mul c) (h.2.const_mul c)

/-- These amplitudes have integrable densities, and integrable overlaps with each other. So the
transforms of both are defined at every momentum. -/
def IsShortRange (S : Set Op) : Prop := ∀ A ∈ S, A ∈ pairSpace ∧ S ⊆ shortRangeWith A

section

variable (hA : IsHS A) (hB : IsHS B)
include hA hB

theorem overlapAt_comm : overlapAt B A = fun r => conj (overlapAt A B (-r)) := funext fun r => by
  --> ⊢ overlapAt B A r = (starRingEnd ℂ) (overlapAt A B (-r))
  rw [overlapAt, overlapAt, inner_conj_symm, inner_transported hB hA]
  --> ⊢ ⟪hsMatrix B, hsMatrix ((transported (translation r)) A)⟫ = ⟪hsMatrix B, hsMatrix ((transported (AffineIsometryEquiv.symm (translation (-r)))) A)⟫
  congr 4
  --> ⊢ translation r = AffineIsometryEquiv.symm (translation (-r))
  ext1 x
  --> x : Space  ⊢ (translation r) x = (AffineIsometryEquiv.symm (translation (-r))) x
  simp [AffineIsometryEquiv.eq_symm_apply]

theorem shortRangeWith_symm (h : B ∈ shortRangeWith A) : A ∈ shortRangeWith B :=
  ⟨overlapAt_comm hA hB ▸ Complex.continuous_conj.measurable.comp (h.1.comp measurable_neg),
    overlapAt_comm hA hB ▸ Complex.conjCLE.integrable_comp_iff.2 h.2.comp_neg⟩

/-- A spectrum is unchanged if we turn both amplitudes and the momentum. -/
theorem crossSpectrum_transported (U : Space ≃ₗᵢ[ℝ] Space) (q : Space) :
    crossSpectrum (transported U.toAffineIsometryEquiv A) (transported U.toAffineIsometryEquiv B)
      (U q) = crossSpectrum A B q := by
  refine congrArg _ ((hat_comp_isometry ..).symm.trans (congrArg (hat · q) (funext fun r => ?_)))
  --> r : Space  ⊢ (overlapAt … … ∘ ⇑U) r = overlapAt A B r
  simp only [Function.comp, overlapAt, transported_transported,
    inner_transported hA (isHS_transported hB _)]
  --> ⊢ ⟪hsMatrix A, hsMatrix ((transported ((U.toAffineIsometryEquiv.trans (translation (U r))).trans U.toAffineIsometryEquiv.symm)) B)⟫ = ⟪hsMatrix A, hsMatrix ((transported (translation r)) B)⟫
  congr 4
  --> ⊢ (U.toAffineIsometryEquiv.trans (translation (U r))).trans U.toAffineIsometryEquiv.symm = translation r
  ext1 x
  --> x : Space
  --> ⊢ ((U.toAffineIsometryEquiv.trans (translation (U r))).trans U.toAffineIsometryEquiv.symm) x = (translation r) x
  simp [AffineIsometryEquiv.symm_apply_eq]

end

theorem norm_overlapAt_le (hA : IsHS A) (r : Space) : ‖overlapAt A A r‖ ≤ ‖hsMatrix A‖ ^ 2 := by
  grw [overlapAt, norm_inner_le_norm,
    norm_hsMatrix_le ((isTransported_transported _ A).hsLe hA.hsLe), sq, norm_hsMatrix hA]

/-- An amplitude has a nonnegative spectrum with itself. -/
theorem hat_overlapAt_nonneg (hA : IsHS A) (h : A ∈ shortRangeWith A) (q : Space) :
    0 ≤ (hat (overlapAt A A) q).re :=
  hat_nonneg (x := fun r => hsMatrix (transported (translation r) A))
    ⟨h.1, _, norm_overlapAt_le hA⟩ h.2 fun r s => by
      --> ⊢ overlapAt A A (r - s) = ⟪hsMatrix ((transported (translation s)) A), hsMatrix ((transported (translation r)) A)⟫
      rw [inner_transported hA (isHS_transported hA _), transported_transported, overlapAt]
      --> ⊢ ⟪hsMatrix A, hsMatrix ((transported (translation (r - s))) A)⟫ = ⟪hsMatrix A, hsMatrix ((transported (AffineIsometryEquiv.trans (translation r) (AffineIsometryEquiv.symm (translation s)))) A)⟫
      congr 4
      --> ⊢ translation (r - s) = AffineIsometryEquiv.trans (translation r) (AffineIsometryEquiv.symm (translation s))
      ext1 x
      --> x : Space  ⊢ (translation (r - s)) x = (AffineIsometryEquiv.trans (translation r) …) x
      simp [AffineIsometryEquiv.eq_symm_apply, ← add_assoc]

/-- The pairs of a local field `v` see only the density of another amplitude. So their spectrum is a
product of two transforms. -/
theorem shortRangeWith_excite (hv : Integrable v.toFun) (h : A ∈ pairSpace) :
    A ∈ shortRangeWith (excite v) ∧
    ∀ q, crossSpectrum (excite v) A q = conj (transform v q) * transform (diagonal A) q := by
  -- The overlap is the cross-correlation of the field with that density.
  have e : overlapAt (excite v) A =
      fun r => ∫ z, conj (v.toFun z) * (diagonal A).toFun (z - r) := by
    ext r
    --> r : Space
    --> ⊢ overlapAt (excite v) A r = ∫ (z : Space), (starRingEnd ℂ) (v.toFun z) * (diagonal A).toFun (z - r)
    have proj :=
      (IsTransported.mul (fermiProj_transport · (translation r)) (isTransported_transported _ A)).eq
    --> proj : transport (translation r) * (𝐏 * A) * transport (AffineIsometryEquiv.symm (translation r)) = 𝐏 * (transported (translation r)) A
    rw [overlapAt, inner_hsMatrix (isHS_excite v) (isHS_transported h.1 _),
      hsInner_excite (isHS_transported h.1 _) (by simp [← proj, h.2.1]), diagonal_transported h.1,
      v.inner_eq]
    --> ⊢ ∫ (x : Space), ((transport (translation r)) (diagonal A)).toFun x * (starRingEnd ℂ) (v.toFun x) = …
    exact integral_congr_ae ((toFun_transport (translation r) .rfl).mono fun z e =>
      (mul_comm ..).trans (congrArg _ (e.trans (congrArg _ (neg_add_eq_sub r z)))))
  obtain ⟨int, product⟩ :=
    hat_convolve (f := fun z => conj (v.toFun z)) (Complex.conjCLE.integrable_comp_iff.2 hv) h.2.2
  --> int : Integrable (fun r => ∫ (z : Space), (starRingEnd ℂ) (v.toFun z) * (diagonal A).toFun (z - r)) volume
  --> product : ∀ (q : Space), hat (fun r => ∫ (z : Space), (starRingEnd ℂ) (v.toFun z) * (diagonal A).toFun (z - r)) q = hat (fun z => (starRingEnd ℂ) (v.toFun z)) q * hat (diagonal A).toFun (-q)
  have (v : Orbital) : Measurable v.toFun := by with_unfolding_all exact AEEqFun.measurable _
  refine ⟨⟨e ▸ (Measurable.stronglyMeasurable (by fun_prop)).integral_prod_right.measurable,
    e ▸ int⟩, fun q => ?_⟩
  --> q : Space
  simp [crossSpectrum, e, product, transform, conj_hat, ← root_sq]
  --> ⊢ ↑√ν ^ 2 * (hat (fun z => (starRingEnd ℂ) (v.toFun z)) q * hat (diagonal A).toFun (-q)) = ↑√ν * hat (fun z => (starRingEnd ℂ) (v.toFun z)) q * (↑√ν * hat (diagonal A).toFun (-q))
  ring

/-- For each `q ≠ 0`, some field has the transform 1 at `q`, and excites pairs with an integrable
density. A Gaussian will do, since it contains every wave. -/
theorem exists_testField (hq : q ≠ 0) :
    ∃ v, Integrable v.toFun ∧ excite v ∈ pairSpace ∧
      transform v q = 1 ∧ transform (structureOp v) q = structureFactor ‖q‖ := by
  obtain ⟨f, hf, one⟩ : ∃ f, IsSchwartz f ∧ ν * hat f (-q) = 1 := by
    refine ⟨_, (isSchwartz_gaussian one_pos).const_mul (ν * hat (gaussian 1 ·) (-q))⁻¹, ?_⟩
    --> ⊢ ↑ν * hat (fun x => (↑ν * hat (fun x => ↑(gaussian 1 x)) (-q))⁻¹ * ↑(gaussian 1 x)) (-q) = 1
    rw [hat_const_mul, mul_left_comm, inv_mul_cancel₀]
    --> ⊢ ↑ν * hat (fun x => ↑(gaussian 1 x)) (-q) ≠ 0
    simp [hat_gaussian one_pos, ν_pos.ne', (gaussian_pos _ _).ne', (gaussianMass_pos one_pos).ne']
  have is := hasValues_orbitalOf (hf.memLp 2)
  -- That density is the field, less its convolution with the exchange hole.
  --> is : HasValues (orbitalOf f) f
  have is' := is.structureOp (hf.memLp ⊤)
  --> is' : HasValues (structureOp (orbitalOf f)) fun z => f z - (↑ν)⁻¹ * ∫ (x : Space), f x * ↑(fermiKernel 1 (x - z) ^ 2)
  obtain ⟨int, product⟩ := hat_convolve (g := fun z => (fermiKernel 1 z ^ 2 : ℝ)) hf.integrable
    (integrable_fermiKernel_sq 1).ofReal
  --> int : Integrable (fun r => ∫ (z : Space), f z * ↑(fermiKernel 1 (z - r) ^ 2)) volume
  --> product : ∀ (q : Space), hat (fun r => ∫ (z : Space), f z * ↑(fermiKernel 1 (z - r) ^ 2)) q = hat f q * hat (fun z => ↑(fermiKernel 1 z ^ 2)) (-q)
  refine ⟨_, is.integrable_iff.2 hf.integrable,
    ⟨isHS_excite _, proj_mul_excite _, is'.integrable_iff.2 (hf.integrable.sub (int.const_mul _))⟩,
    (is.transform_eq q).trans one, ?_⟩
  --> ⊢ transform (structureOp (orbitalOf f)) q = ↑(structureFactor ‖q‖)
  rw [is'.transform_eq, hat_sub hf.integrable (int.const_mul _), hat_const_mul, product, neg_neg,
    hat_fermiKernel_sq hq]
  --> ⊢ ↑ν * (hat f (-q) - (↑ν)⁻¹ * (hat f (-q) * (↑ν * (1 - ↑(structureFactor ‖q‖))))) = ↑(structureFactor ‖q‖)
  grind

/-! ### Fibres -/

/-- The map `φ` takes the part with the total momentum `q` of each amplitude in `S`, as a vector of
the Hilbert space `H`. The vector `e` is the density wave of the free sea. -/
structure IsFibre {H : Type} [NormedAddCommGroup H] [InnerProductSpace ℂ H] (S : Set Op)
    (q : Space) (φ : Op →ₗ[ℂ] H) (e : H) : Prop where
  /-- The squared norm of the density wave is the free structure factor. -/
  wave : ⟪e, e⟫ = structureFactor ‖q‖
  /-- The density wave picks out the wave `q` in the density of an amplitude. -/
  density : ∀ A ∈ S, ⟪e, φ A⟫ = transform (diagonal A) q
  inner : ∀ A ∈ S, ∀ B ∈ S, ⟪φ A, φ B⟫ = crossSpectrum A B q

namespace IsShortRange

variable {S : Set Op} (h : IsShortRange S)
include h

theorem span : IsShortRange (Submodule.span ℂ S) := fun _ hA =>
  have mem := Submodule.span_le.2 (fun A hA => (h A hA).1) hA
  ⟨mem, Submodule.span_le.2 fun B hB =>
    shortRangeWith_symm (h B hB).1.1 mem.1 (Submodule.span_le.2 (h B hB).2 hA)⟩

/-- **Amplitudes of short range have a fibre** at every `q ≠ 0`. -/
theorem exists_isFibre (hq : q ≠ 0) :
    ∃ (H : Type) (_ : NormedAddCommGroup H) (_ : InnerProductSpace ℂ H) (_ : CompleteSpace H)
      (φ : Op →ₗ[ℂ] H) (e : H), IsFibre S q φ e := by
  -- We add the pairs of a test field, which will become the density wave.
  obtain ⟨v, int, mem, one, screened⟩ := exists_testField hq
  --> v : Orbital;  int : Integrable v.toFun volume;  mem : excite v ∈ pairSpace;  one : transform v q = 1
  --> screened : transform (structureOp v) q = ↑(structureFactor ‖q‖)
  have test {A} := shortRangeWith_excite (A := A) int
  --> test : ∀ {A : Op}, A ∈ pairSpace → A ∈ shortRangeWith (excite v) ∧ ∀ (q : Space), crossSpectrum (excite v) A q = (starRingEnd ℂ) (transform v q) * transform (diagonal A) q
  let M := Submodule.span ℂ (insert (excite v) S)
  have all : IsShortRange M := span <| Set.forall_mem_insert.2
    ⟨⟨mem, Set.insert_subset (test mem).1 fun A hA => (test (h A hA).1).1⟩, fun A hA =>
      have ⟨pair, links⟩ := h A hA
      ⟨pair, Set.insert_subset (shortRangeWith_symm mem.1 pair.1 (test pair).1) links⟩⟩
  have hs (A : M) := (all A A.2).1.1
  --> hs : ∀ (A : ↥M), IsHS ↑A
  have link (A B : M) := (all A A.2).2 B.2
  -- On the span of all these amplitudes, the spectrum at `q` is a positive form.
  --> link : ∀ (A B : ↥M), ↑B ∈ ↑(shortRangeWith ↑A)
  obtain ⟨H, _, _, _, φ, inner⟩ := exists_hilbertSpace (V := M)
    { inner A B := crossSpectrum A B q
      conj_inner_symm A B := by
        --> A B : ↥M  ⊢ (starRingEnd ℂ) (crossSpectrum (↑B) (↑A) q) = crossSpectrum (↑A) (↑B) q
        simp [crossSpectrum, overlapAt_comm (hs A) (hs B), conj_hat, hat_comp_neg]
      re_inner_nonneg A := by
        --> A : ↥M  ⊢ 0 ≤ RCLike.re (crossSpectrum (↑A) (↑A) q)
        simpa [crossSpectrum, ν_pos] using hat_overlapAt_nonneg (hs A) (link A A) q
      add_left A B C := by
        --> A B C : ↥M  ⊢ crossSpectrum (↑(A + B)) (↑C) q = crossSpectrum (↑A) (↑C) q + crossSpectrum (↑B) (↑C) q
        simp only [crossSpectrum, ← mul_add, ← hat_add (link _ C).2 (link _ C).2]
        --> ⊢ ↑ν * hat (overlapAt ↑(A + B) ↑C) q = ↑ν * hat (fun x => overlapAt (↑A) (↑C) x + overlapAt (↑B) (↑C) x) q
        simp +unfoldPartialApp [overlapAt]
      smul_left A B c := by
        --> A B : ↥M;  c : ℂ  ⊢ crossSpectrum (↑(c • A)) (↑B) q = (starRingEnd ℂ) c * crossSpectrum (↑A) (↑B) q
        simp +unfoldPartialApp only [crossSpectrum, overlapAt, Submodule.coe_smul, map_smul,
          inner_smul_left, hat_const_mul, mul_left_comm] }
  -- Outside this subspace, the map may be anything.
  --> H : Type;  w✝² : NormedAddCommGroup H;  w✝¹ : InnerProductSpace ℂ H;  w✝ : CompleteSpace H
  --> φ : ↥M →ₗ[ℂ] H;  inner : ∀ (x y : ↥M), ⟪φ x, φ y⟫ = ⟪x, y⟫
  obtain ⟨φ, rfl⟩ := φ.exists_extend
  --> φ : Op →ₗ[ℂ] H;  inner : ∀ (x y : ↥M), ⟪(φ ∘ₗ M.subtype) x, (φ ∘ₗ M.subtype) y⟫ = ⟪x, y⟫
  replace inner (A hA B hB) : ⟪φ A, φ B⟫ = crossSpectrum A B q :=
    inner ⟨A, Submodule.subset_span hA⟩ ⟨B, Submodule.subset_span hB⟩
  refine ⟨H, _, _, ‹_›, φ, φ (excite v), ?_, fun A hA => ?_, fun A hA B hB => ?_⟩ <;>
    rw [inner _ (by simp [*]) _ (by simp [*])]
  --> ⊢ crossSpectrum (excite v) (excite v) q = ↑(structureFactor ‖q‖)
  · rw [(test mem).2, one, map_one, one_mul, diagonal_excite, screened]
  --> A : Op;  hA : A ∈ S  ⊢ crossSpectrum (excite v) A q = transform (diagonal A) q
  · rw [(test (h A hA).1).2, one, map_one, one_mul]

end IsShortRange

end Jellium.Sharp.Sea

end

end Jellium.Upper.Sharp.Boson.Spectrum

section Jellium.Upper.Sharp.Sea.Crescent

/-!
# Pairs in momentum space

A field of momentum `q` lifts out of the sea those electrons that lie in a crescent. A local field
treats them all alike. Here we weigh them with a function of the hole's momentum.

If `P` projects on the sea and `Q = 1 - P`, then `Q f b(k) P` lifts an electron from `h` to `h + q`,
with the amplitude `f(q) b(h)`. The main statements are `HasKernel.inner` and `diagonal_current`.
-/

open MeasureTheory Real Metric Jellium.Math Jellium.Kick Jellium.Dipoles
open Jellium.Growth (ν ν_pos ν_eq)
open scoped Shortcuts ComplexConjugate ComplexInnerProductSpace

noncomputable section

namespace Jellium.Sharp.Sea

/-- The holes that can absorb the momentum `q`. -/
def crescent (q : Space) : Set Space := ball 0 1 \ ball (-q) 1

variable {v w w' : Orbital} {A B : Op} {f g g' b : Space → ℂ} {κ κ' : Space → Space → ℂ}

theorem integrableOn_sea {E : Type*} [NormedAddCommGroup E] {b : Space → E}
    (hb : Continuous b := by fun_prop) : IntegrableOn b (ball 0 1) :=
  (hb.continuousOn.integrableOn_compact (isCompact_closedBall 0 1)).mono_set ball_subset_closedBall

theorem integral_inBall (b : Space → ℂ) : ∫ h, inBall 1 b h = ∫ h in ball 0 1, b h := by
  rw [inBall_eq, integral_indicator measurableSet_ball]

/-- **The matrix elements of a field** conserve momentum. -/
theorem inner_localOp (hw' : HasHat w' g') (hv : HasHat v f) (hw : HasHat w g) :
    letI F (q h) := conj (g' (h + q)) * inBall 1 g h
    (∀ q, Integrable (F q)) ∧ IsBdd (∫ h, F · h) ∧
    ⟪w', localOp v w⟫ = 4 * π / 3 * ∫ q, f q * ∫ h, F q h := by
  have shifted (q) : MemLp (g' <| · + q) 2 :=
    hw'.memLp.comp_measurePreserving (measurePreserving_add_right volume q)
  let φ (x) := conj (hat g' x) * hat (inBall 1 g) x
  have int : Integrable φ := hw'.is.memLp.star.integrable_mul hw.proj.is.memLp
  -- The integral over the hole is the Fourier transform of the product of the two orbitals.
  have key (q) : ∫ h, conj (g' (h + q)) * inBall 1 g h = (((2 * π) ^ 3)⁻¹ : ℝ) * hat φ q := by
    rw [← Complex.real_smul, eq_inv_smul_iff₀ (by positivity),
      ← integral_conj_hat_mul
        (hw'.integrable.comp_add_right q) (shifted q) hw.proj.integrable hw.proj.memLp, hat]
    --> ⊢ ∫ (k : Space), (starRingEnd ℂ) (hat (fun t => g' (t + q)) k) * hat (inBall 1 g) k = ∫ (x : Space), fourierWave q x * φ x
    simp only [hat_comp_add, map_mul, conj_fourierWave, neg_neg, fourierWave_comm q, mul_assoc, φ]
  simp only [key]
  --> ⊢ (∀ (q : Space), Integrable (fun h => …) volume) ∧ (IsBdd fun x => ↑((2 * π) ^ 3)⁻¹ * hat φ x) ∧ ⟪w', (localOp v) w⟫ = 4 * ↑π / 3 * ∫ (q : Space), f q * (↑((2 * π) ^ 3)⁻¹ * hat φ q)
  refine ⟨fun q => (shifted q).star.integrable_mul hw.proj.memLp,
    .mul (.const _) ⟨(continuous_hat int).measurable, _, norm_hat_le φ⟩, ?_⟩
  --> ⊢ ⟪w', (localOp v) w⟫ = 4 * ↑π / 3 * ∫ (q : Space), f q * (↑((2 * π) ^ 3)⁻¹ * hat φ q)
  have swap := integral_hat_sub_mul hv.integrable int 0
  --> swap : ∫ (x : Space), hat f (x - 0) * φ x = hat (fun k => f k * hat φ k) (-0)
  rw [hat] at swap
  --> swap : ∫ (x : Space), hat f (x - 0) * φ x = ∫ (x : Space), fourierWave (-0) x * (f x * hat φ x)
  simp only [sub_zero, neg_zero, fourierWave_comm 0, fourierWave_zero, one_mul] at swap
  --> swap : ∫ (x : Space), hat f x * φ x = ∫ (x : Space), f x * hat φ x
  rw [hv.is.localOp_eq hv.bounded, mul_apply_eq_comp, hw'.is.inner (hw.proj.is.mul hv.bounded)]
  --> ⊢ ↑ν * ∫ (z : Space), (starRingEnd ℂ) (hat g' z) * (hat f z * hat (inBall 1 g) z) = …
  simp only [mul_left_comm (f _), mul_left_comm (conj _), integral_const_mul, ← swap, ν_eq, φ]
  --> ⊢ ↑(1 / (6 * π ^ 2)) * ∫ (z : Space), hat f z * ((starRingEnd ℂ) (hat g' z) * hat (inBall 1 g) z) = 4 * ↑π / 3 * (↑((2 * π) ^ 3)⁻¹ * ∫ (x : Space), hat f x * ((starRingEnd ℂ) (hat g' x) * hat (inBall 1 g) x))
  push_cast; /-> ⊢ 1 / (6 * ↑π ^ 2) * … = 4 * ↑π / 3 * (((2 * ↑π) ^ 3)⁻¹ * …) -/ field

theorem fourierWave_mul_fourierWave_neg (h z : Space) :
    fourierWave h z * fourierWave h (-z) = 1 := by
  rw [← fourierWave_add, add_neg_cancel, fourierWave_zero]

/-- Without Pauli's principle, the diagonal would average the weight over the whole sea. -/
theorem diagonal_localOp_mul (v : Orbital) (hb : Continuous b := by fun_prop) :
    diagonal (localOp v * seaOp b) = (3 / (4 * π) * ∫ h in ball 0 1, b h) • v := by
  have hs := (isHS_localOp v).mul_right (seaOp b)
  --> hs : IsHS (localOp v * seaOp b)
  have rows : HasRows (localOp v * seaOp b) fun z =>
      star (seaOp b) (conj (v.toFun z) • freeHole z) :=
    ⟨(star (seaOp b)).continuous.comp_aestronglyMeasurable (hasRows_localOp v).measurable,
      fun w => by
        --> w : Orbital
        --> ⊢ ((localOp v * seaOp b) w).toFun =ᵐ[volume] fun t => ⟪(star (seaOp b)) ((starRingEnd ℂ) (v.toFun t) • freeHole t), w⟫
        simpa only [← inner_star_apply (star (seaOp b)), star_star] using! (hasRows_localOp v).eq _⟩
  have mean (z) : ⟪star (seaOp b) (freeHole z), freeHole z⟫ =
      3 / (4 * π) * ∫ h in ball 0 1, b h := by
    rw [← inner_star_apply, star_star, (hasHat_freeHole z).inner ((hasHat_freeHole z).sea b),
      ← integral_inBall, ← integral_const_mul, ← integral_const_mul]
    --> ⊢ ∫ (a : Space), 4 * ↑π / 3 * ((starRingEnd ℂ) (inBall 1 (fun k => 3 / (4 * ↑π) * fourierWave k (-z)) a) * inBall 1 (fun k => b k * inBall 1 (fun k => 3 / (4 * ↑π) * fourierWave k (-z)) k) a) = ∫ (a : Space), 3 / (4 * ↑π) * inBall 1 b a
    congr! 2 with h
    --> h : Space
    --> ⊢ 4 * ↑π / 3 * ((starRingEnd ℂ) (inBall 1 … h) * inBall 1 … h) = 3 / (4 * ↑π) * inBall 1 b h
    by_cases lt : ‖h‖ < 1 <;> simp [inBall, lt, conj_fourierWave, map_ofNat]
    --> lt : ‖h‖ < 1
    --> ⊢ 4 * ↑π / 3 * (3 / (4 * ↑π) * fourierWave h z * (b h * (3 / (4 * ↑π) * fourierWave h (-z)))) = 3 / (4 * ↑π) * b h
    linear_combination (norm := field) 3 / (4 * π) * b h * fourierWave_mul_fourierWave_neg h z
  refine diagonal_eq hs fun w => ?_
  --> w : Orbital
  --> ⊢ hsInner (localOp w) (localOp v * seaOp b) = ⟪w, (3 / (4 * ↑π) * ∫ (h : Space) in ball 0 1, b h) • v⟫
  rw [hsInner_eq_integral_rows (isHS_localOp w) hs (hasRows_localOp w) rows, inner_smul_right,
    w.inner_eq, ← integral_const_mul]
  --> ⊢ ∫ (t : Space), ⟪(star (seaOp b)) ((starRingEnd ℂ) (v.toFun t) • freeHole t), (starRingEnd ℂ) (w.toFun t) • freeHole t⟫ = ∫ (a : Space), … * (v.toFun a * (starRingEnd ℂ) (w.toFun a))
  congr! 2
  --> x✝ : Space
  --> ⊢ ⟪(star (seaOp b)) ((starRingEnd ℂ) (v.toFun x✝) • freeHole x✝), (starRingEnd ℂ) (w.toFun x✝) • freeHole x✝⟫ = … * (v.toFun x✝ * (starRingEnd ℂ) (w.toFun x✝))
  simp [mean]; /-> ⊢ (starRingEnd ℂ) (w.toFun x✝) * (… * v.toFun x✝) = (3 / (4 * ↑π) * ∫ (h : Space) in ball 0 1, b h) * … -/ ring

/-- The density of the electrons that a field leaves in the sea. They start in a lens, where two
Fermi balls overlap. -/
theorem hasHat_lens (hv : HasHat v f) (b : Space → ℂ) (hb : Continuous b := by fun_prop) :
    HasHat (diagonal (𝐏 * (localOp v * seaOp b)))
      fun q => 3 / (4 * π) * (∫ h in ball 0 1 ∩ ball (-q) 1, b h) * f q := by
  let lens (q : Space) := 3 / (4 * π) * ∫ h in ball 0 1 ∩ ball (-q) 1, b h
  -- Two free holes at `z` leave only the phase of `q`.
  have holes (z q) :
      letI g := inBall 1 fun k => 3 / (4 * π) * fourierWave k (-z)
      ∫ h, conj (g (h + q)) * inBall 1 (inBall 1 fun k => b k * g k) h =
        3 / (4 * π) * (fourierWave z q * lens q) := by
    simp only [lens, ← integral_indicator (measurableSet_ball.inter measurableSet_ball),
      ← integral_const_mul]
    --> ⊢ … = ∫ (a : Space), 3 / (4 * ↑π) * (fourierWave z q * (3 / (4 * ↑π) * (ball 0 1 ∩ ball (-q) 1).indicator b a))
    congr 1 with h
    --> h : Space
    --> ⊢ … = 3 / (4 * ↑π) * (fourierWave z q * (3 / (4 * ↑π) * (ball 0 1 ∩ ball (-q) 1).indicator b h))
    by_cases lt : ‖h‖ < 1 <;> by_cases lt' : ‖h + q‖ < 1 <;>
      simp [inBall, lt, lt', conj_fourierWave, map_ofNat, dist_eq_norm]
    --> lt : ‖h‖ < 1;  lt' : ‖h + q‖ < 1
    --> ⊢ 3 / (4 * ↑π) * fourierWave (h + q) z * (b h * (3 / (4 * ↑π) * fourierWave h (-z))) = 3 / (4 * ↑π) * (fourierWave z q * (3 / (4 * ↑π) * b h))
    rw [fourierWave_comm (h + q), fourierWave_add, fourierWave_comm z h]
    --> ⊢ 3 / (4 * ↑π) * (fourierWave h z * fourierWave z q) * … = …
    linear_combination (3 / (4 * π)) ^ 2 * fourierWave z q * b h *
      fourierWave_mul_fourierWave_neg h z
  have key (z) := (inner_localOp (hasHat_freeHole z) hv ((hasHat_freeHole z).sea b)).2
  simp only [holes] at key
  --> key : ∀ (z : Space), (IsBdd fun x => 3 / (4 * ↑π) * (fourierWave z x * lens x)) ∧ ⟪freeHole z, (localOp v) ((seaOp b) (freeHole z))⟫ = 4 * ↑π / 3 * ∫ (q : Space), f q * (3 / (4 * ↑π) * (fourierWave z q * lens q))
  have bounded : IsBdd lens := by
    simpa [fourierWave_comm 0, fourierWave_zero, ← mul_assoc] using
      (IsBdd.const (4 * π / 3)).mul (key 0).1
  exact hv.of_mul bounded <|
    (hasValues_diagonal_proj (((isHS_localOp v).mul_right (seaOp b)).mul_left 𝐏)).congr fun z =>
      (key z).2.trans (by rw [hat, ← integral_const_mul]; congr! 2; /-> z x✝ : Space  ⊢ 4 * ↑π / 3 * (f x✝ * (3 / (4 * ↑π) * (fourierWave z x✝ * lens x✝))) = fourierWave z x✝ * ((3 / (4 * ↑π) * ∫ (h : Space) in ball 0 1 ∩ ball (-x✝) 1, b h) * f x✝) -/ field)

/-- **The density of weighted pairs** averages the weight over the crescent. -/
theorem hasHat_crescent (hv : HasHat v f) (b : Space → ℂ) (hb : Continuous b := by fun_prop) :
    HasHat (diagonal (excite v * seaOp b))
      fun q => 3 / (4 * π) * (∫ h in crescent q, b h) * f q := by
  rw [excite_apply, mul_assoc, one_sub_mul, map_sub, diagonal_localOp_mul v]
  --> ⊢ HasHat ((3 / (4 * ↑π) * ∫ (h : Space) in ball 0 1, b h) • v - diagonal (𝐏 * (localOp v * seaOp b))) …
  refine ((hv.smul _).sub (hasHat_lens hv b)).congr fun q => ?_
  --> q : Space  ⊢ … * f q - (3 / (4 * ↑π) * ∫ (h : Space) in ball 0 1 ∩ ball (-q) 1, b h) * f q = …
  rw [← integral_inter_add_sdiff (t := ball (-q) 1) measurableSet_ball integrableOn_sea, crescent]
  --> ⊢ 3 / (4 * ↑π) * (∫ (x : Space) in ball 0 1 ∩ ball (-q) 1, b x ∂volume + ∫ (x : Space) in ball 0 1 \ ball (-q) 1, b x ∂volume) * f q - … = (3 / (4 * ↑π) * ∫ (h : Space) in ball 0 1 \ ball (-q) 1, b h) * f q
  ring

/-- Weighted pairs see only a weighted diagonal. -/
theorem inner_weighted (hA : IsHS A) (out : 𝐏 * A = 0) (v : Orbital)
    (hb : Continuous b := by fun_prop) :
    ⟪hsMatrix (excite v * seaOp b), hsMatrix A⟫ =
      ⟪v, diagonal (A * seaOp fun h => conj (b h))⟫ := by
  rw [inner_hsMatrix ((isHS_excite v).mul_right _) hA, hsInner_mul_left (isHS_excite v) hA,
    star_seaOp, hsInner_excite (hA.mul_right _) (by rw [← mul_assoc, out, zero_mul])]

/-! ### Kernels -/

/-- `A` lifts an electron from `h` to `h + q`, outside the sea, with the amplitude `κ q h`. -/
inductive HasKernel : Op → (Space → Space → ℂ) → Prop
  | ofField {v : Orbital} {f : Space → ℂ} (hv : HasHat v f) (b : Space → ℂ)
    (hb : Continuous b := by fun_prop) : HasKernel (excite v * seaOp b) fun q h => f q * b h
  | add {A B : Op} {κ κ' : Space → Space → ℂ} :
    HasKernel A κ → HasKernel B κ' → HasKernel (A + B) fun q h => κ q h + κ' q h

theorem integral_crescent_add (q : Space) (hf : Continuous f := by fun_prop)
    (hg : Continuous g := by fun_prop) :
    ∫ h in crescent q, f h + g h = (∫ h in crescent q, f h) + ∫ h in crescent q, g h :=
  integral_add ((integrableOn_sea hf).mono_set Set.sdiff_subset)
    ((integrableOn_sea hg).mono_set Set.sdiff_subset)

theorem hasKernel_excite (hv : HasHat v f) : HasKernel (excite v) fun q _ => f q := by
  simpa [seaOp_one, excite_apply, mul_assoc, localOp_mul_proj] using HasKernel.ofField hv fun _ => 1

namespace HasKernel

variable (hA : HasKernel A κ)
include hA

theorem congr (e : ∀ q h, κ q h = κ' q h) : HasKernel A κ' := funext₂ e ▸ hA

theorem isHS : IsHS A := by induction hA; /-> v✝ : Orbital;  f✝ : Space → ℂ;  hv✝ : HasHat v✝ f✝;  b✝ : Space → ℂ;  hb✝ : Continuous b✝  ⊢ IsHS (excite v✝ * seaOp b✝) -/ exacts [(isHS_excite _).mul_right _, .add ‹_› ‹_›]

theorem proj_mul : 𝐏 * A = 0 := by induction hA <;> simp [← mul_assoc, proj_mul_excite, mul_add, *]

theorem continuous (q : Space) : Continuous (κ q) := by induction hA <;> fun_prop

/-- A weighted diagonal is a moment of the kernel. -/
theorem hasHat (b : Space → ℂ) (hb : Continuous b := by fun_prop) :
    HasHat (diagonal (A * seaOp b)) fun q => 3 / (4 * π) * ∫ h in crescent q, κ q h * b h := by
  induction hA with
  | ofField hv c hc =>
    --> v✝ : Orbital;  hv : HasHat v✝ f✝;  c : Space → ℂ;  hc : Continuous c
    --> ⊢ HasHat (diagonal (excite v✝ * seaOp c * seaOp b)) fun q => 3 / (4 * ↑π) * ∫ (h : Space) in crescent q, (fun q h => f✝ q * c h) q h * b h
    rw [mul_assoc, seaOp_mul]
    --> ⊢ HasHat (diagonal (excite v✝ * seaOp fun k => c k * b k)) …
    exact (hasHat_crescent hv _).congr fun q => by simp only [mul_assoc, integral_const_mul]; /-> q : Space  ⊢ 3 / (4 * ↑π) * ((∫ (h : Space) in crescent q, c h * b h) * f✝ q) = 3 / (4 * ↑π) * (f✝ q * ∫ (a : Space) in crescent q, c a * b a) -/ ring
  | add hA hB ih ih' =>
    --> hA : HasKernel A✝ κ✝;  hB : HasKernel B✝ κ'✝
    --> ih : HasHat (diagonal (A✝ * seaOp b)) fun q => 3 / (4 * ↑π) * ∫ (h : Space) in crescent q, κ✝ q h * b h
    --> ih' : HasHat (diagonal (B✝ * seaOp b)) fun q => 3 / (4 * ↑π) * ∫ (h : Space) in crescent q, κ'✝ q h * b h
    --> ⊢ HasHat (diagonal ((A✝ + B✝) * seaOp b)) fun q => 3 / (4 * ↑π) * ∫ (h : Space) in crescent q, (fun q h => κ✝ q h + κ'✝ q h) q h * b h
    simp only [add_mul, map_add]
    --> ⊢ HasHat (diagonal (A✝ * seaOp b) + diagonal (B✝ * seaOp b)) fun q => 3 / (4 * ↑π) * ∫ (h : Space) in crescent q, κ✝ q h * b h + κ'✝ q h * b h
    exact (ih.add ih').congr fun q => by
      --> q : Space
      --> ⊢ (3 / (4 * ↑π) * ∫ (h : Space) in crescent q, κ✝ q h * b h) + 3 / (4 * ↑π) * ∫ (h : Space) in crescent q, κ'✝ q h * b h = …
      rw [integral_crescent_add q ((hA.continuous q).fun_mul hb) ((hB.continuous q).fun_mul hb),
        mul_add]

/-- **Plancherel's theorem for pairs.** -/
theorem inner (hB : HasKernel B κ') :
    ⟪hsMatrix A, hsMatrix B⟫ = ∫ q, ∫ h in crescent q, conj (κ q h) * κ' q h := by
  refine And.right (a := Integrable fun q => ∫ h in crescent q, conj (κ q h) * κ' q h) ?_
  --> ⊢ Integrable (fun q => …) volume ∧ ⟪hsMatrix A, hsMatrix B⟫ = ∫ (q : Space), ∫ (h : Space) in crescent q, (starRingEnd ℂ) (κ q h) * κ' q h
  induction hA with
  | ofField hv b hb =>
    --> v✝ : Orbital;  f✝ : Space → ℂ;  hv : HasHat v✝ f✝;  b : Space → ℂ;  hb : Continuous b
    --> ⊢ Integrable (fun q => ∫ (h : Space) in crescent q, (starRingEnd ℂ) ((fun q h => f✝ q * b h) q h) * κ' q h) volume ∧ ⟪hsMatrix (excite v✝ * seaOp b), hsMatrix B⟫ = ∫ (q : Space), ∫ (h : Space) in crescent q, (starRingEnd ℂ) ((fun q h => f✝ q * b h) q h) * κ' q h
    have seen := hB.hasHat fun h => conj (b h)
    --> seen : HasHat (diagonal (B * seaOp fun h => (starRingEnd ℂ) (b h))) fun q => 3 / (4 * ↑π) * ∫ (h : Space) in crescent q, κ' q h * (starRingEnd ℂ) (b h)
    rw [inner_weighted hB.isHS hB.proj_mul, hv.inner seen, ← integral_const_mul]
    --> ⊢ … ∧ ∫ (a : Space), 4 * ↑π / 3 * ((starRingEnd ℂ) (f✝ a) * (3 / (4 * ↑π) * ∫ (h : Space) in crescent a, κ' a h * (starRingEnd ℂ) (b h))) = …
    simp only [map_mul, mul_assoc, mul_comm (conj (b _)), integral_const_mul (conj _)]
    --> ⊢ Integrable (fun q => (starRingEnd ℂ) (f✝ q) * ∫ (a : Space) in crescent q, κ' q a * (starRingEnd ℂ) (b a)) volume ∧ … = ∫ (q : Space), (starRingEnd ℂ) (f✝ q) * ∫ (a : Space) in crescent q, κ' q a * (starRingEnd ℂ) (b a)
    exact ⟨((hv.memLp.star.integrable_mul seen.memLp).const_mul (4 * π / 3)).congr
      (.of_forall fun q => by simp; field), by congr! 2; /-> x✝ : Space  ⊢ 4 * ↑π / 3 * ((starRingEnd ℂ) (f✝ x✝) * (3 / (4 * ↑π) * ∫ (h : Space) in crescent x✝, κ' x✝ h * (starRingEnd ℂ) (b h))) = (starRingEnd ℂ) (f✝ x✝) * ∫ (a : Space) in crescent x✝, κ' x✝ a * (starRingEnd ℂ) (b a) -/ field⟩
  | add hA hA' ih ih' =>
    --> hA : HasKernel A✝ κ✝;  hA' : HasKernel B✝ κ'✝
    --> ih : Integrable (fun q => ∫ (h : Space) in crescent q, (starRingEnd ℂ) (κ✝ q h) * κ' q h) volume ∧ ⟪hsMatrix A✝, hsMatrix B⟫ = ∫ (q : Space), ∫ (h : Space) in crescent q, (starRingEnd ℂ) (κ✝ q h) * κ' q h
    --> ih' : Integrable (fun q => ∫ (h : Space) in crescent q, (starRingEnd ℂ) (κ'✝ q h) * κ' q h) volume ∧ ⟪hsMatrix B✝, hsMatrix B⟫ = ∫ (q : Space), ∫ (h : Space) in crescent q, (starRingEnd ℂ) (κ'✝ q h) * κ' q h
    --> ⊢ Integrable (fun q => ∫ (h : Space) in crescent q, (starRingEnd ℂ) ((fun q h => κ✝ q h + κ'✝ q h) q h) * κ' q h) volume ∧ ⟪hsMatrix (A✝ + B✝), hsMatrix B⟫ = ∫ (q : Space), ∫ (h : Space) in crescent q, (starRingEnd ℂ) ((fun q h => κ✝ q h + κ'✝ q h) q h) * κ' q h
    have split (q) := integral_crescent_add q ((hA.continuous q).star.fun_mul (hB.continuous q))
      ((hA'.continuous q).star.fun_mul (hB.continuous q))
    --> split : ∀ (q : Space), ∫ (h : Space) in crescent q, star (κ✝ q h) * κ' q h + star (κ'✝ q h) * κ' q h = (∫ (h : Space) in crescent q, star (κ✝ q h) * κ' q h) + ∫ (h : Space) in crescent q, star (κ'✝ q h) * κ' q h
    simp only [RCLike.star_def] at split
    --> split : ∀ (q : Space), ∫ (h : Space) in crescent q, (starRingEnd ℂ) (κ✝ q h) * κ' q h + (starRingEnd ℂ) (κ'✝ q h) * κ' q h = (∫ (h : Space) in crescent q, (starRingEnd ℂ) (κ✝ q h) * κ' q h) + ∫ (h : Space) in crescent q, (starRingEnd ℂ) (κ'✝ q h) * κ' q h
    simp only [map_add, add_mul, split, inner_add_left]
    --> ⊢ Integrable (fun q => (∫ (h : Space) in crescent q, (starRingEnd ℂ) (κ✝ q h) * κ' q h) + ∫ (h : Space) in crescent q, (starRingEnd ℂ) (κ'✝ q h) * κ' q h) volume ∧ ⟪hsMatrix A✝, hsMatrix B⟫ + ⟪hsMatrix B✝, hsMatrix B⟫ = ∫ (q : Space), (∫ (h : Space) in crescent q, (starRingEnd ℂ) (κ✝ q h) * κ' q h) + ∫ (h : Space) in crescent q, (starRingEnd ℂ) (κ'✝ q h) * κ' q h
    exact ⟨ih.1.add ih'.1, by rw [integral_add ih.1 ih'.1, ih.2, ih'.2]⟩

/-- The kernel determines the operator. -/
theorem unique (hB : HasKernel B κ) : hsMatrix A = hsMatrix B := by
  rw [← sub_eq_zero, ← inner_self_eq_zero (𝕜 := ℂ), inner_sub_sub_self, hA.inner hA, hA.inner hB,
    hB.inner hA, hB.inner hB]
  --> ⊢ (((∫ (q : Space), ∫ (h : Space) in crescent q, (starRingEnd ℂ) (κ q h) * κ q h) - ∫ (q : Space), ∫ (h : Space) in crescent q, (starRingEnd ℂ) (κ q h) * κ q h) - ∫ (q : Space), ∫ (h : Space) in crescent q, (starRingEnd ℂ) (κ q h) * κ q h) + ∫ (q : Space), ∫ (h : Space) in crescent q, (starRingEnd ℂ) (κ q h) * κ q h = 0
  ring

/-- A rigid motion turns both momenta, and gives the pair a phase. -/
theorem move (T : RigidMotion) :
    letI R := T.linearIsometryEquiv.symm
    HasKernel (transported T A) fun q h => fourierWave q (-T 0) * κ (R q) (R h) := by
  induction hA with
  | @ofField v _ hv b hb =>
    --> v : Orbital;  f✝ : Space → ℂ;  hv : HasHat v f✝;  b : Space → ℂ;  hb : Continuous b
    --> ⊢ HasKernel ((transported T) (excite v * seaOp b)) fun q h => fourierWave q (-T 0) * (fun q h => f✝ q * b h) … …
    have key : IsTransported T (excite v * seaOp b) (excite _ * _) :=
      (IsTransported.mul (A := 1 - 𝐏) (B := 1 - 𝐏) (fun _ => by simp [fermiProj_transport])
        (isTransported_localOp T v)).mul (isTransported_seaOp T)
    --> key : IsTransported T (excite v * seaOp b) (excite ((transport T) v) * seaOp fun k => b ((AffineIsometryEquiv.linearIsometryEquiv T).symm k))
    rw [transported_apply, key.eq]
    --> ⊢ HasKernel (excite ((transport T) v) * seaOp fun k => b (… k)) fun q h => fourierWave q (-T 0) * (fun q h => f✝ q * b h) (… q) ((AffineIsometryEquiv.linearIsometryEquiv T).symm h)
    exact (ofField (hv.transport T) _).congr fun _ _ => mul_assoc ..
  --> a✝¹ : HasKernel A✝ κ✝;  a✝ : HasKernel B✝ κ'✝
  --> ih : HasKernel ((transported T) A✝) fun q h => fourierWave q (-T 0) * κ✝ ((AffineIsometryEquiv.linearIsometryEquiv T).symm q) ((AffineIsometryEquiv.linearIsometryEquiv T).symm h)
  --> ih' : HasKernel ((transported T) B✝) fun q h => fourierWave q (-T 0) * κ'✝ ((AffineIsometryEquiv.linearIsometryEquiv T).symm q) ((AffineIsometryEquiv.linearIsometryEquiv T).symm h)
  --> ⊢ HasKernel ((transported T) (A✝ + B✝)) fun q h => fourierWave q (-T 0) * (fun q h => κ✝ q h + κ'✝ q h) … …
  | add _ _ ih ih' => simpa only [map_add, mul_add] using ih.add ih'

end HasKernel

/-! ### Currents -/

/-- Leibniz's rule, between states of the sea. -/
theorem seaOp_mul_localOp (hv : HasHat v f) (ℓ : Space →L[ℝ] ℂ) :
    seaOp ℓ * localOp v = 𝐏 * (localOp v * seaOp ℓ + localOp (momOp (inBall 2 ℓ) v)) := by
  refine ext_waves fun w g hw => ext_inner_waves fun w' g' hw' => ?_
  --> w : Orbital;  g : Space → ℂ;  hw : HasHat w g;  w' : Orbital;  g' : Space → ℂ;  hw' : HasHat w' g'
  --> ⊢ ⟪w', (seaOp ⇑ℓ * localOp v) w⟫ = ⟪w', (𝐏 * (localOp v * seaOp ⇑ℓ + localOp ((momOp (inBall 2 ⇑ℓ)) v))) w⟫
  have slope := hv.mul (inBall 2 ℓ)
  --> slope : HasHat ((momOp (inBall 2 ⇑ℓ)) v) fun k => inBall 2 (⇑ℓ) k * f k
  obtain ⟨int, bdd, e⟩ := inner_localOp hw'.proj hv (hw.sea ℓ)
  --> int : ∀ (q : Space), Integrable ((fun q h => (starRingEnd ℂ) (inBall 1 g' (h + q)) * inBall 1 (inBall 1 fun k => ℓ k * g k) h) q) volume
  --> bdd : IsBdd fun x => ∫ (h : Space), (fun q h => (starRingEnd ℂ) (inBall 1 g' (h + q)) * inBall 1 (inBall 1 fun k => ℓ k * g k) h) x h
  --> e : ⟪𝐏 w', (localOp v) ((seaOp ⇑ℓ) w)⟫ = 4 * ↑π / 3 * ∫ (q : Space), f q * ∫ (h : Space), (fun q h => (starRingEnd ℂ) (inBall 1 g' (h + q)) * inBall 1 (inBall 1 fun k => ℓ k * g k) h) q h
  obtain ⟨int', bdd', e'⟩ := inner_localOp hw'.proj slope hw
  --> int' : ∀ (q : Space), Integrable ((fun q h => (starRingEnd ℂ) (inBall 1 g' (h + q)) * inBall 1 g h) q) volume
  --> bdd' : IsBdd fun x => ∫ (h : Space), (fun q h => (starRingEnd ℂ) (inBall 1 g' (h + q)) * inBall 1 g h) x h
  --> e' : ⟪𝐏 w', (localOp ((momOp (inBall 2 ⇑ℓ)) v)) w⟫ = 4 * ↑π / 3 * ∫ (q : Space), inBall 2 (⇑ℓ) q * f q * ∫ (h : Space), (fun q h => (starRingEnd ℂ) (inBall 1 g' (h + q)) * inBall 1 g h) q h
  simp only [mul_apply_eq_comp, add_apply]
  --> ⊢ ⟪w', (seaOp ⇑ℓ) ((localOp v) w)⟫ = ⟪w', 𝐏 ((localOp v) ((seaOp ⇑ℓ) w) + (localOp ((momOp (inBall 2 ⇑ℓ)) v)) w)⟫
  rw [← star_fermiProj, inner_star_apply, inner_add_right, e, e', ← star_star (seaOp ℓ),
    inner_star_apply, star_seaOp, (inner_localOp (hw'.sea _) hv hw).2.2, ← mul_add,
    ← integral_add (bdd.integrable_mul hv.integrable) (bdd'.integrable_mul slope.integrable)]
  congr 2 with q
  --> q : Space
  --> ⊢ f q * ∫ (h : Space), (fun q h => (starRingEnd ℂ) (inBall 1 (fun k => (starRingEnd ℂ) (ℓ k) * g' k) (h + q)) * inBall 1 g h) q h = (f q * ∫ (h : Space), (fun q h => (starRingEnd ℂ) (inBall 1 g' (h + q)) * inBall 1 (inBall 1 fun k => ℓ k * g k) h) q h) + inBall 2 (⇑ℓ) q * f q * ∫ (h : Space), (fun q h => (starRingEnd ℂ) (inBall 1 g' (h + q)) * inBall 1 g h) q h
  simp only [← integral_const_mul, ← integral_add ((int q).const_mul _) ((int' q).const_mul _)]
  --> ⊢ ∫ (a : Space), f q * ((starRingEnd ℂ) (inBall 1 … (a + q)) * inBall 1 g a) = ∫ (a : Space), f q * ((starRingEnd ℂ) (inBall 1 g' (a + q)) * inBall 1 (inBall 1 fun k => ℓ k * g k) a) + inBall 2 (⇑ℓ) q * f q * ((starRingEnd ℂ) (inBall 1 g' (a + q)) * inBall 1 g a) ∂volume
  congr 1 with h
  --> h : Space
  --> ⊢ f q * ((starRingEnd ℂ) (inBall 1 … (h + q)) * inBall 1 g h) = f q * ((starRingEnd ℂ) (inBall 1 g' (h + q)) * inBall 1 (inBall 1 fun k => ℓ k * g k) h) + inBall 2 (⇑ℓ) q * f q * ((starRingEnd ℂ) (inBall 1 g' (h + q)) * inBall 1 g h)
  by_cases lt : ‖h‖ < 1 <;> by_cases lt' : ‖h + q‖ < 1 <;> simp [inBall, lt, lt']
  --> lt : ‖h‖ < 1;  lt' : ‖h + q‖ < 1
  --> ⊢ f q * ((ℓ h + ℓ q) * (starRingEnd ℂ) (g' (h + q)) * g h) = f q * ((starRingEnd ℂ) (g' (h + q)) * (ℓ h * g h)) + if ‖q‖ < 2 then ℓ q * f q * ((starRingEnd ℂ) (g' (h + q)) * g h) else 0
  rw [ite_eq_left (by linarith [norm_le_add_norm_add' h q])]
  --> ⊢ f q * ((ℓ h + ℓ q) * (starRingEnd ℂ) (g' (h + q)) * g h) = f q * ((starRingEnd ℂ) (g' (h + q)) * (ℓ h * g h)) + ℓ q * f q * ((starRingEnd ℂ) (g' (h + q)) * g h)
  ring

/-- **A symmetric matrix carries no current.** So its holes have the mean momentum `-q / 2`. -/
theorem diagonal_current (hA : IsHS A) (sea : 𝐏 * A = A)
    (symm : ∀ v w, pairing (A v) w = pairing v (A w)) (ℓ : Space →L[ℝ] ℂ) :
    diagonal (A * seaOp ℓ) = (-2⁻¹ : ℂ) • momOp (inBall 2 ℓ) (diagonal A) := by
  -- The momenta on the two sides of the matrix differ by that of its diagonal.
  have difference :
      diagonal (seaOp ℓ * A) = diagonal (A * seaOp ℓ) + momOp (inBall 2 ℓ) (diagonal A) := by
    refine ext_inner_waves fun v f hv => ?_
    --> v : Orbital;  f : Space → ℂ;  hv : HasHat v f
    --> ⊢ ⟪v, diagonal (seaOp ⇑ℓ * A)⟫ = ⟪v, diagonal (A * seaOp ⇑ℓ) + (momOp (inBall 2 ⇑ℓ)) (diagonal A)⟫
    have rule := seaOp_mul_localOp hv (Complex.conjCLE.toContinuousLinearMap ∘L ℓ)
    --> rule : seaOp ⇑(↑Complex.conjCLE ∘SL ℓ) * localOp v = 𝐏 * (localOp v * seaOp ⇑(↑Complex.conjCLE ∘SL ℓ) + localOp ((momOp (inBall 2 ⇑(↑Complex.conjCLE ∘SL ℓ))) v))
    rw [show ⇑(_ ∘L ℓ) = fun k => conj (ℓ k) from rfl, ← star_seaOp, ← star_momOp_inBall] at rule
    --> rule : star (seaOp ⇑ℓ) * localOp v = 𝐏 * (localOp v * star (seaOp ⇑ℓ) + localOp ((star (momOp (inBall 2 ⇑ℓ))) v))
    have hs := (isHS_localOp v).mul_right (star (seaOp ℓ))
    --> hs : IsHS (localOp v * star (seaOp ⇑ℓ))
    rw [inner_diagonal (hA.mul_left _), hsInner_mul_right, rule, ← star_fermiProj,
      ← hsInner_mul_right, sea, ← inner_hsMatrix (hs.add (isHS_localOp _)) hA, map_add,
      inner_add_left, inner_hsMatrix hs hA, inner_hsMatrix (isHS_localOp _) hA,
      hsInner_mul_left (isHS_localOp v) hA, ← inner_diagonal hA, ← inner_star_apply, star_star,
      star_star, inner_add_right, inner_diagonal (hA.mul_right _)]
  -- By symmetry, they are also opposite in the mean.
  have odd : seaOp (fun k => ℓ (-k)) = (-1 : ℂ) • seaOp ℓ :=
    ext_waves fun _ _ h => (h.sea _).unique ((h.sea ℓ).smul _) (by simp [inBall])
  rw [diagonal_seaOp_mul hA sea symm, odd, mul_smul_comm, map_smul] at difference
  --> difference : -1 • diagonal (A * seaOp ⇑ℓ) = diagonal (A * seaOp ⇑ℓ) + (momOp (inBall 2 ⇑ℓ)) (diagonal A)
  linear_combination (norm := module) (-2⁻¹ : ℂ) • difference

end Jellium.Sharp.Sea

end

end Jellium.Upper.Sharp.Sea.Crescent

section Jellium.Upper.Sharp.Sea.Moments

/-!
# Moments over a crescent

Most of what a local field misses of an amplitude depends on the sum of the energies of particle
and hole. We need the mean and the variance of that sum, for a given momentum of the pair.

The hole has the momentum `h`, and the particle has `h + q`. The integrals of that sum and of its
square over the crescent are polynomials in `|q|`, on either side of 2 (`crescent_moments`).
-/

open MeasureTheory Real Metric Set Jellium.Math
open scoped Shortcuts RealInnerProductSpace

noncomputable section

namespace Jellium.Sharp.Sea

/-- The sum `h² + (h + q)²`, less `1 + q²`. -/
def energySum (q h : Space) : ℝ := 2 * ‖h‖ ^ 2 - 1 + 2 * ⟪q, h⟫

/-- The sign of the energy that an electron takes up. -/
def uphill (q h : Space) : ℝ := SignType.sign (2 * ⟪q, h⟫ + ‖q‖ ^ 2)

variable {F : ℝ → ℝ}

theorem measurable_sign : Measurable fun x : ℝ => (SignType.sign x : ℝ) :=
  Monotone.measurable fun x y h => by
    --> ⊢ ↑(SignType.sign x) ≤ ↑(SignType.sign y)
    simp only [sign_apply]; /-> ⊢ ↑(if 0 < x then 1 else if x < 0 then -1 else 0) ≤ ↑(if 0 < y then 1 else if y < 0 then -1 else 0) -/ split_ifs <;> first | linarith | norm_num

theorem integrableOn_uphill (hF : Continuous F) (q : Space) :
    IntegrableOn (fun h => uphill q h * F (energySum q h)) (ball 0 1) :=
  (integrableOn_sea (by unfold energySum; fun_prop)).bdd_mul (c := 1)
    (measurable_sign.comp (by fun_prop)).aestronglyMeasurable
    (.of_forall fun h => by unfold uphill; /-> ⊢ ‖↑(SignType.sign (2 * ⟪q, h⟫ + ‖q‖ ^ 2))‖ ≤ 1 -/ cases SignType.sign (_ : ℝ) <;> simp)

/-- As in Lindhard's function, Pauli's principle only removes pairs of opposite transitions. -/
theorem integral_crescent_eq (hF : Continuous F) (q : Space) :
    ∫ h in crescent q, F (energySum q h) = ∫ h in ball 0 1, uphill q h * F (energySum q h) := by
  have blocked : ∫ h in ball 0 1 ∩ ball (-q) 1, uphill q h * F (energySum q h) = 0 := by
    rw [← CharZero.neg_eq_self_iff, ← integral_neg,
      ← (volume.measurePreserving_sub_left (-q)).setIntegral_preimage_emb
        (MeasurableEquiv.subLeft _).measurableEmbedding]
    --> ⊢ ∫ (x : Space) in (fun t => -q - t) ⁻¹' (ball 0 1 ∩ ball (-q) 1), -(uphill q (-q - x) * F (energySum q (-q - x))) = …
    congr 2 with h
    --> h : Space  ⊢ h ∈ (fun t => -q - t) ⁻¹' (ball 0 1 ∩ ball (-q) 1) ↔ h ∈ ball 0 1 ∩ ball (-q) 1
    · simp [dist_eq_norm, and_comm, norm_sub_rev (-q)]
    --> h : Space  ⊢ -(uphill q (-q - h) * F (energySum q (-q - h))) = uphill q h * F (energySum q h)
    rw [uphill, ← neg_mul, ← SignType.coe_neg, ← Left.sign_neg]
    --> ⊢ ↑(SignType.sign (-(2 * ⟪q, -q - h⟫ + ‖q‖ ^ 2))) * F (energySum q (-q - h)) = uphill q h * F (energySum q h)
    simp only [uphill, energySum, norm_sub_sq_real, inner_sub_right, inner_neg_left,
      inner_neg_right, norm_neg, real_inner_self_eq_norm_sq]
    --> ⊢ ↑(SignType.sign (-(2 * (-‖q‖ ^ 2 - ⟪q, h⟫) + ‖q‖ ^ 2))) * F (2 * (‖q‖ ^ 2 - 2 * -⟪q, h⟫ + ‖h‖ ^ 2) - 1 + 2 * (-‖q‖ ^ 2 - ⟪q, h⟫)) = ↑(SignType.sign (2 * ⟪q, h⟫ + ‖q‖ ^ 2)) * F (2 * ‖h‖ ^ 2 - 1 + 2 * ⟪q, h⟫)
    ring_nf
  rw [← integral_inter_add_sdiff measurableSet_ball (integrableOn_uphill hF q), blocked, zero_add]
  --> ⊢ … = ∫ (x : Space) in ball 0 1 \ ball (-q) 1, uphill q x * F (energySum q x)
  refine setIntegral_congr_fun (measurableSet_ball.diff measurableSet_ball) fun h ⟨lo, hi⟩ => ?_
  --> h : Space;  x✝ : h ∈ crescent q;  lo : h ∈ ball 0 1;  hi : h ∉ ball (-q) 1
  --> ⊢ F (energySum q h) = uphill q h * F (energySum q h)
  simp only [mem_ball_iff_norm, sub_zero, sub_neg_eq_add, add_comm h] at lo hi
  --> lo : ‖h‖ < 1;  hi : ¬‖q + h‖ < 1
  rw [uphill, sign_pos (by nlinarith [norm_add_sq_real q h, norm_nonneg h])]
  --> ⊢ F (energySum q h) = ↑1 * F (energySum q h)
  simp

/-- An integral over the sea of a function of the length and of one component. By
Archimedes' theorem, that component is uniform on each sphere. -/
theorem integral_sea_polar {G : ℝ → ℝ → ℝ} (hG : ∀ r, Measurable (G r)) (ω : Dir)
    (int : IntegrableOn (fun h => G ‖h‖ ⟪ω.1, h⟫) (ball 0 1)) :
    ∫ h in ball 0 1, G ‖h‖ ⟪ω.1, h⟫ = ∫ r in 0..1, 2 * π * r * ∫ t in -r..r, G r t := by
  rw [← integral_indicator measurableSet_ball,
    (integral_polar (int.integrable_indicator measurableSet_ball)).2, ← integral_smul,
    intervalIntegral.integral_of_le zero_le_one, integral_Ioc_eq_integral_Ioo, ← Ioi_inter_Iio,
    ← setIntegral_indicator measurableSet_Iio]
  --> ⊢ ∫ (a : ℝ) in Ioi 0, (4 * π) • a ^ 2 • ∫ (n : Dir), (ball 0 1).indicator (fun h => G ‖h‖ ⟪↑ω, h⟫) (a • ↑n) ∂𝕊 = ∫ (x : ℝ) in Ioi 0, (Iio 1).indicator (fun t => 2 * π * t * ∫ (t_1 : ℝ) in -t..t, G t t_1) x ∂volume
  refine setIntegral_congr_fun measurableSet_Ioi fun r (pos : 0 < r) => ?_
  --> r : ℝ;  pos : 0 < r
  --> ⊢ (4 * π) • r ^ 2 • ∫ (n : Dir), (ball 0 1).indicator (fun h => G ‖h‖ ⟪↑ω, h⟫) (r • ↑n) ∂𝕊 = (Iio 1).indicator … r
  have law : ∫ n, G r (r * ⟪ω.1, n⟫) ∂𝕊 = Math.intervalMean fun c => G r (r * c) := by
    rw [← Complex.ofReal_inj, Math.ofReal_intervalMean, ← ω.measurePreserving_inner.map_eq,
      integral_map (by fun_prop) (Measurable.aestronglyMeasurable (by fun_prop)),
      integral_complex_ofReal]
  by_cases lt : r < 1 <;>
    simp [Dir.norm_smul, abs_of_pos pos, lt, inner_smul_right, law, Math.integral_eq_intervalMean]
  --> lt : r < 1
  --> ⊢ 4 * π * (r ^ 2 * intervalMean fun c => G r (r * c)) = 2 * π * r * ((r + r) * intervalMean fun c => G r (r * c))
  ring

/-- An integral in two pieces. -/
theorem integral_pieces {f g : ℝ → ℝ} {a c : ℝ} (b : ℝ) (left : EqOn f F (uIoo a b))
    (right : EqOn g F (uIoo b c)) (hf : Continuous f := by fun_prop)
    (hg : Continuous g := by fun_prop) :
    ∫ x in a..c, F x = (∫ x in a..b, f x) + ∫ x in b..c, g x := by
  rw [intervalIntegral.integral_congr_uIoo left, intervalIntegral.integral_congr_uIoo right,
    intervalIntegral.integral_add_adjacent_intervals ((hf.intervalIntegrable ..).congr_uIoo left)
      ((hg.intervalIntegrable ..).congr_uIoo right)]

/-- An integral over a crescent, from a primitive `Φ`. -/
theorem integral_crescent {Φ : ℝ → ℝ} (hF : Continuous F) (hΦ : ∀ x, HasDerivAt Φ (F x) x)
    {q : ℝ} (hq : 0 < q) (ω : Dir) :
    letI P (r t : ℝ) := r * Φ (2 * r ^ 2 - 1 + 2 * q * t)
    ∫ h in crescent (q • ω), F (energySum (q • ω) h) =
      π / q * ((∫ r in 0..min q 2 / 2, P r r - P r (-r)) +
        ∫ r in min q 2 / 2..1, P r r + P r (-r) - 2 * P r (-(q / 2))) := by
  have int := integrableOn_uphill hF (q • ω)
  --> int : IntegrableOn (fun h => uphill (q • ↑ω) h * F (energySum (q • ↑ω) h)) (ball 0 1) volume
  rw [integral_crescent_eq hF]
  --> ⊢ ∫ (h : Space) in ball 0 1, uphill (q • ↑ω) h * F (energySum (q • ↑ω) h) = …
  simp only [uphill, energySum, real_inner_smul_left, ω.norm_smul, sq_abs, ← mul_assoc] at int ⊢
  --> int : IntegrableOn (fun h => ↑(SignType.sign (2 * q * ⟪↑ω, h⟫ + q ^ 2)) * F (2 * ‖h‖ ^ 2 - 1 + 2 * q * ⟪↑ω, h⟫)) (ball 0 1) volume
  --> ⊢ ∫ (h : Space) in ball 0 1, ↑(SignType.sign (2 * q * ⟪↑ω, h⟫ + q ^ 2)) * F (2 * ‖h‖ ^ 2 - 1 + 2 * q * ⟪↑ω, h⟫) = π / q * ((∫ (r : ℝ) in 0..min q 2 / 2, r * Φ (2 * r ^ 2 - 1 + 2 * q * r) - r * Φ (2 * r ^ 2 - 1 + 2 * q * -r)) + ∫ (r : ℝ) in min q 2 / 2..1, r * Φ (2 * r ^ 2 - 1 + 2 * q * r) + r * Φ (2 * r ^ 2 - 1 + 2 * q * -r) - 2 * r * Φ (2 * r ^ 2 - 1 + 2 * q * -(q / 2)))
  have sphere {r} (pos : 0 < r) (e : ℝ) :
      ∫ t in -r..r, SignType.sign (2 * q * t + q ^ 2) * F (e + 2 * q * t) =
        (Φ (e + 2 * q * r) + Φ (e + 2 * q * -r) - 2 * Φ (e + 2 * q * -min r (q / 2))) /
          (2 * q) := by
    rw [integral_pieces (f := fun t => -F (e + 2 * q * t)) (g := fun t => F (e + 2 * q * t))
      (-min r (q / 2)) (fun t ht => ?_) fun t ht => ?_]
    --> ⊢ (∫ (x : ℝ) in -r..-min r (q / 2), -F (e + 2 * q * x)) + ∫ (x : ℝ) in -min r (q / 2)..r, F (e + 2 * q * x) = …
    · simp [hq.ne',
        intervalIntegral.integral_eq_sub_of_hasDerivAt (fun x _ => hΦ x) (hF.intervalIntegrable ..)]
      --> ⊢ -(q⁻¹ * 2⁻¹ * (Φ (e + -(2 * q * min r (q / 2))) - Φ (e + -(2 * q * r)))) + q⁻¹ * 2⁻¹ * (Φ (e + 2 * q * r) - Φ (e + -(2 * q * min r (q / 2)))) = (Φ (e + 2 * q * r) + Φ (e + -(2 * q * r)) - 2 * Φ (e + -(2 * q * min r (q / 2)))) / (2 * q)
      ring
    --> t : ℝ;  ht : t ∈ uIoo (-r) (-min r (q / 2))
    --> ⊢ (fun t => -F (e + 2 * q * t)) t = ↑(SignType.sign (2 * q * t + q ^ 2)) * F (e + 2 * q * t)
    · simp [sign_neg (a := 2 * q * t + q ^ 2) (by nlinarith [show t < -(q / 2) by grind [uIoo]])]
    --> t : ℝ;  ht : t ∈ uIoo (-min r (q / 2)) r
    --> ⊢ (fun t => F (e + 2 * q * t)) t = ↑(SignType.sign (2 * q * t + q ^ 2)) * F (e + 2 * q * t)
    · simp [sign_pos (a := 2 * q * t + q ^ 2) (by nlinarith [show -(q / 2) < t by grind [uIoo]])]
  -- Spheres with a radius below `q / 2` have only transitions that go uphill.
  have := continuous_iff_continuousAt.2 fun x => (hΦ x).continuousAt
  --> this : Continuous Φ
  rw [integral_sea_polar
      (G := fun r t => SignType.sign (2 * q * t + q ^ 2) * F (2 * r ^ 2 - 1 + 2 * q * t))
      (fun r => (measurable_sign.comp (by fun_prop)).mul (by fun_prop)) ω int,
    mul_add, ← intervalIntegral.integral_const_mul, ← intervalIntegral.integral_const_mul]
  --> ⊢ ∫ (r : ℝ) in 0..1, 2 * π * r * ∫ (t : ℝ) in -r..r, ↑(SignType.sign (2 * q * t + q ^ 2)) * F (2 * r ^ 2 - 1 + 2 * q * t) = (∫ (x : ℝ) in 0..min q 2 / 2, π / q * (x * Φ (2 * x ^ 2 - 1 + 2 * q * x) - x * Φ (2 * x ^ 2 - 1 + 2 * q * -x))) + ∫ (x : ℝ) in min q 2 / 2..1, π / q * (x * Φ (2 * x ^ 2 - 1 + 2 * q * x) + x * Φ (2 * x ^ 2 - 1 + 2 * q * -x) - 2 * x * Φ (2 * x ^ 2 - 1 + 2 * q * -(q / 2)))
  refine integral_pieces _ (fun r hr => ?_) fun r hr => ?_ <;>
    simp only [@sphere r (by grind [uIoo])]
  --> r : ℝ;  hr : r ∈ uIoo 0 (min q 2 / 2)
  --> ⊢ π / q * (r * Φ (2 * r ^ 2 - 1 + 2 * q * r) - r * Φ (2 * r ^ 2 - 1 + 2 * q * -r)) = 2 * π * r * ((Φ (2 * r ^ 2 - 1 + 2 * q * r) + Φ (2 * r ^ 2 - 1 + 2 * q * -r) - 2 * Φ (2 * r ^ 2 - 1 + 2 * q * -min r (q / 2))) / (2 * q))
  · rw [min_eq_left (by grind [uIoo])]; /-> ⊢ … = 2 * π * r * ((… - 2 * Φ (2 * r ^ 2 - 1 + 2 * q * -r)) / (2 * q)) -/ field
  --> r : ℝ;  hr : r ∈ uIoo (min q 2 / 2) 1
  --> ⊢ π / q * (r * Φ (2 * r ^ 2 - 1 + 2 * q * r) + r * Φ (2 * r ^ 2 - 1 + 2 * q * -r) - 2 * r * Φ (2 * r ^ 2 - 1 + 2 * q * -(q / 2))) = 2 * π * r * ((Φ (2 * r ^ 2 - 1 + 2 * q * r) + Φ (2 * r ^ 2 - 1 + 2 * q * -r) - 2 * Φ (2 * r ^ 2 - 1 + 2 * q * -min r (q / 2))) / (2 * q))
  · rw [min_eq_right (by grind [uIoo])]; /-> ⊢ … = 2 * π * r * ((… - 2 * Φ (2 * r ^ 2 - 1 + 2 * q * -(q / 2))) / (2 * q)) -/ field

/-- **The moments** of the orders 0, 1 and 2, with the coefficients `x`, `y` and `z`. That of order
0 is the volume of the sea times its structure factor. -/
theorem crescent_moments {q : ℝ} (hq : 0 < q) (ω : Dir) (x y z : ℝ) :
    letI c := min q 2
    ∫ h in crescent (q • ω), x + y * energySum (q • ω) h + z * energySum (q • ω) h ^ 2 =
      4 * π / 3 * ((x + z) * (3 / 4 * c - c ^ 3 / 16) +
        y * (3 / 4 * c - 5 / 16 * c ^ 3 + 3 / 80 * c ^ 5) +
        z * (7 / 40 * c ^ 5 - 27 / 1120 * c ^ 7 + 4 / 5 * (q ^ 2 - c ^ 2))) := by
  rw [integral_crescent (F := fun e => x + y * e + z * e ^ 2) (by fun_prop) (fun e =>
    ((((hasDerivAt_id' e).const_mul x).fun_add ((hasDerivAt_pow 2 e).const_mul (y / 2))).fun_add
      ((hasDerivAt_pow 3 e).const_mul (z / 3))).congr_deriv (by ring)) hq]
  conv in (occs := *) intervalIntegral _ _ _ _ => all_goals (enter [1, r]; ring_nf)
  simp (disch := exact Continuous.intervalIntegrable (by fun_prop) ..) only [integral_pow,
    intervalIntegral.integral_add, intervalIntegral.integral_sub, integral_id,
    intervalIntegral.integral_mul_const]
  rcases min_choice q 2 with e | e <;> rw [e] <;> field

end Jellium.Sharp.Sea

end

end Jellium.Upper.Sharp.Sea.Moments

section Jellium.Upper.Sharp.Sea.Counting

/-!
# Indices in the checker's tables

A ragged table is stored row after row. The checker finds the row of a place by counting the rows
that end before it.
-/

open Finset

namespace Jellium.Sharp.Sea

variable {M : Type*} [AddCommMonoid M] {size : ℕ → ℕ} {N c j p : ℕ}

/-- Exactly `c` rows end at or before place `j` of row `c`. -/
theorem count_rows (hc : c ≤ N) (hj : j < size c) :
    ∑ k ∈ range N,
      (if ∑ i ∈ range (k + 1), size i ≤ ∑ i ∈ range c, size i + j then 1 else 0) = c := by
  have mono {a b} (h : a ≤ b) := sum_le_sum_of_subset (f := size) (range_mono h)
  --> mono : ∀ {a b : ℕ}, a ≤ b → ∑ x ∈ range a, size x ≤ ∑ x ∈ range b, size x
  refine (sum_boole ..).trans ((congrArg card (ext fun k => ?_)).trans (card_range c))
  --> k : ℕ  ⊢ k ∈ {x ∈ range N | ∑ i ∈ range (x + 1), size i ≤ ∑ i ∈ range c, size i + j} ↔ k ∈ range c
  have := And.intro (@mono (k + 1) c) (sum_range_succ size c ▸ @mono (c + 1) (k + 1))
  --> this : (k + 1 ≤ c → ∑ x ∈ range (k + 1), size x ≤ ∑ x ∈ range c, size x) ∧ (c + 1 ≤ k + 1 → ∑ x ∈ range c, size x + size c ≤ ∑ x ∈ range (k + 1), size x)
  rw [mem_filter, mem_range, mem_range]
  --> ⊢ k < N ∧ ∑ i ∈ range (k + 1), size i ≤ ∑ i ∈ range c, size i + j ↔ k < c
  omega

/-- A sum over a ragged table, row by row. -/
theorem sum_rows (size : ℕ → ℕ) (N : ℕ) (f : ℕ → M) :
    ∑ i ∈ range (∑ c ∈ range N, size c), f i =
      ∑ c ∈ range N, ∑ j ∈ range (size c), f (∑ i ∈ range c, size i + j) := by
  induction N <;> simp [sum_range_succ, sum_range_add, *]

theorem lt_sum_rows (hc : c < N) (hj : j < size c) :
    ∑ i ∈ range c, size i + j < ∑ i ∈ range N, size i :=
  lt_of_lt_of_le (by rw [sum_range_succ]; omega) (sum_le_sum_of_subset (range_mono hc.nat_succ_le))

/-- A sum over the even numbers, or over the odd ones. -/
theorem sum_parity (hp : p < 2) (N : ℕ) (f : ℕ → M) :
    ∑ h ∈ range ((N + 1 - p) / 2), f (2 * h + p) = ∑ l ∈ range N, if l % 2 = p then f l else 0 := by
  rw [← sum_filter]
  --> ⊢ ∑ h ∈ range ((N + 1 - p) / 2), f (2 * h + p) = ∑ a ∈ range N with a % 2 = p, f a
  apply sum_nbij' (2 * · + p) (· / 2) <;> simp <;> omega

theorem sum_pairs (N : ℕ) (f : ℕ → M) :
    ∑ i ∈ range (2 * N), f i = ∑ h ∈ range N, (f (2 * h) + f (2 * h + 1)) := by
  induction N <;> simp [mul_add, sum_range_succ, add_assoc, *]

/-- The checker's truth values. -/
theorem holds_iff {P : Prop} [Decidable P] : (if P then 1 else 0) = 1 ↔ P := by simp

/-- If the product of `N` truth values is 1, then so is each. The numerics use such a recursion in
place of a loop, to keep only one item in memory. -/
theorem holds_of_recursion {F : ℕ → ℕ} (G : ℕ → ℕ)
    (eq : ∀ n, F n = if n = 0 then 1 else F (n - 1) * G (n - 1)) (h : F N = 1) (lt : c < N) :
    G c = 1 := by
  induction lt with
  --> h : F c.succ = 1
  | refl => exact Nat.eq_one_of_mul_eq_one_left ((eq _).symm.trans h)
  --> a✝ : c.succ.le m✝;  ih : F m✝ = 1 → G c = 1;  h : F m✝.succ = 1
  | step _ ih => exact ih (Nat.eq_one_of_mul_eq_one_right ((eq _).symm.trans h))

end Jellium.Sharp.Sea

end Jellium.Upper.Sharp.Sea.Counting

section Jellium.Upper.Sharp.Sea.Block

/-!
# Matrices between Zernike orbitals

An operator that is symmetric about the axis has one block for each order. We keep the orbitals
below some level, and our phases make all their matrices real.

A label is a degree `l` with a term `j`, and its level is `l + 2 j`. `blockOp L a` is the operator
with the matrices `a` below the level `L`. We show that sums, products, adjoints and traces of these
operators are those of their matrices.
-/

open Real Finset Numerics Jellium.Math Jellium.Kick Jellium.Dipoles
open scoped Shortcuts ComplexConjugate ComplexInnerProductSpace

noncomputable section

namespace Jellium.Sharp.Sea

/-- The degree of an orbital, and its term. -/
abbrev Label := Σ _ : ℕ, ℕ

/-- The labels below the level `L`. -/
def labels (L : ℕ) : Finset Label := (range L).sigma fun l => range ((L + 1 - l) / 2)

/-- The labels below the level `L` that occur with the orders `±m`. -/
def rows (L m : ℕ) : Finset Label := {x ∈ labels L | m ≤ x.1}

/-- The orbital with this order and label. -/
def labelVec (m : ℤ) (x : Label) : Orbital := basis 0 x.1 x.2 m

/-- A real matrix for each order. -/
abbrev BlockMatrix := ℕ → Label → Label → ℝ

/-- A sum over the entries of all blocks. -/
def overCells {M : Type*} [AddCommMonoid M] (L : ℕ) (F : ℕ → Label → Label → M) : M :=
  ∑ m ∈ Ioo (-L : ℤ) L, ∑ x ∈ rows L m.natAbs, ∑ y ∈ rows L m.natAbs, F m.natAbs x y

/-- The operator with these blocks. -/
def blockOp (L : ℕ) (a : BlockMatrix) : Op :=
  ∑ m ∈ Ioo (-L : ℤ) L, ∑ x ∈ rows L m.natAbs, ∑ y ∈ rows L m.natAbs,
    (a m.natAbs x y : ℂ) • ketBra (labelVec m x) (labelVec m y)

/-- `A` has these blocks, and perhaps other entries too. -/
def HasEntries (L : ℕ) (A : Op) (a : BlockMatrix) : Prop :=
  ∀ m : ℤ, ∀ x ∈ rows L m.natAbs, ∀ y ∈ rows L m.natAbs,
    ⟪labelVec m x, A (labelVec m y)⟫ = a m.natAbs x y

variable {M : Type*} [AddCommMonoid M] {L L' μ : ℕ} {m m' : ℤ} {x y : Label}
  {a b : BlockMatrix} {A : Op}

/-! ### Indices -/

@[simp, grind =] theorem mem_labels : x ∈ labels L ↔ x.1 + 2 * x.2 < L := by simp [labels]; /-> ⊢ x.fst < L ∧ x.snd < (L + 1 - x.fst) / 2 ↔ x.fst + 2 * x.snd < L -/ omega

@[grind =] theorem mem_rows : x ∈ rows L μ ↔ x.1 + 2 * x.2 < L ∧ μ ≤ x.1 := by simp [rows]

theorem sum_labels (F : Label → M) :
    ∑ x ∈ labels L, F x = ∑ n ∈ range L, ∑ i ∈ range (n / 2 + 1), F ⟨n - 2 * i, i⟩ := by
  rw [sum_sigma']
  --> ⊢ ∑ x ∈ labels L, F x = ∑ x ∈ (range L).sigma fun n => range (n / 2 + 1), F ⟨x.fst - 2 * x.snd, x.snd⟩
  apply sum_nbij' (fun x => ⟨x.1 + 2 * x.2, x.2⟩) fun x => ⟨x.1 - 2 * x.2, x.2⟩ <;>
    rintro ⟨l, i⟩ <;> simp <;> omega

theorem sum_by_degrees (F : Label → M) :
    ∑ x ∈ rows L μ, F x = ∑ l ∈ Ico μ L, ∑ i ∈ range ((L + 1 - l) / 2), F ⟨l, i⟩ := by
  rw [sum_sigma']; /-> ⊢ ∑ x ∈ rows L μ, F x = ∑ x ∈ (Ico μ L).sigma fun l => range ((L + 1 - l) / 2), F ⟨x.fst, x.snd⟩ -/ exact sum_congr (by ext; simp [mem_rows]; omega) fun _ _ => rfl

/-- Each positive order stands for two. -/
theorem sum_orders (L : ℕ) (f : ℕ → M) :
    ∑ m ∈ Ioo (-L : ℤ) L, f m.natAbs = ∑ m ∈ range L, sea_copies m • f m := by
  rw [← sum_fiberwise_of_maps_to' (t := range L) (by grind)]
  --> ⊢ ∑ j ∈ range L, ∑ i ∈ Ioo (-↑L) ↑L with i.natAbs = j, f j = ∑ m ∈ range L, sea_copies m • f m
  refine sum_congr rfl fun m hm => (sum_const _).trans (congrArg (· • f m) ?_)
  --> m : ℕ;  hm : m ∈ range L  ⊢ #({i ∈ Ioo (-↑L) ↑L | i.natAbs = m}) = sea_copies m
  rw [show filter _ _ = {(m : ℤ), (-m : ℤ)} by grind]
  --> ⊢ #{↑m, -↑m} = sea_copies m
  grind [sea_copies]

theorem sum_copies (f : ℕ → ℝ) :
    ∑ m ∈ range (L + 1), sea_copies m * f m = f 0 + 2 * ∑ m ∈ range L, f (m + 1) := by
  norm_num [sum_range_succ', sea_copies, mul_sum, add_comm]

/-- A symmetric double sum needs only one triangle, in which the terms off the diagonal count
twice. -/
theorem sum_triangle (f : ℕ → ℕ → M) (symm : ∀ n o, f n o = f o n) :
    ∑ n ∈ range L, ∑ o ∈ range L, f n o =
      ∑ n ∈ range L, ∑ o ∈ range (n + 1), sea_copies (n - o) • f n o := by
  induction L with
  --> ⊢ ∑ n ∈ range 0, ∑ o ∈ range 0, f n o = ∑ n ∈ range 0, ∑ o ∈ range (n + 1), sea_copies (n - o) • f n o
  | zero => rfl
  | succ L ih =>
    --> ih : ∑ n ∈ range L, ∑ o ∈ range L, f n o = ∑ n ∈ range L, ∑ o ∈ range (n + 1), sea_copies (n - o) • f n o
    --> ⊢ ∑ n ∈ range (L + 1), ∑ o ∈ range (L + 1), f n o = ∑ n ∈ range (L + 1), …
    have (o : ℕ) (h : o ∈ range L) : sea_copies (L - o) = 2 := by grind [sea_copies]
    conv_rhs => rw [sum_range_succ, ← ih]
    --> ⊢ … = ∑ n ∈ range L, ∑ o ∈ range L, f n o + ∑ o ∈ range (L + 1), sea_copies (L - o) • f L o
    simp +contextual only [sum_range_succ, this, two_smul, sum_add_distrib, symm _ L]
    --> ⊢ ∑ x ∈ range L, ∑ o ∈ range L, f x o + ∑ o ∈ range L, f L o + (∑ o ∈ range L, f L o + f L L) = ∑ x ∈ range L, ∑ o ∈ range L, f x o + (∑ o ∈ range L, f L o + ∑ o ∈ range L, f L o + sea_copies (L - L) • f L L)
    simp [sea_copies, add_assoc]

theorem sum_symmetrised [Module ℝ M] (f : ℕ → ℕ → M) :
    ∑ n ∈ range L, ∑ o ∈ range L, f n o =
      (2⁻¹ : ℝ) • ∑ n ∈ range L, ∑ o ∈ range (n + 1), sea_copies (n - o) • (f n o + f o n) := by
  rw [← sum_triangle _ fun _ _ => add_comm ..]
  --> ⊢ ∑ n ∈ range L, ∑ o ∈ range L, f n o = 2⁻¹ • ∑ n ∈ range L, ∑ o ∈ range L, (f n o + f o n)
  simp only [sum_add_distrib]
  --> ⊢ ∑ n ∈ range L, ∑ o ∈ range L, f n o = 2⁻¹ • (∑ n ∈ range L, ∑ o ∈ range L, f n o + ∑ x ∈ range L, ∑ x_1 ∈ range L, f x_1 x)
  rw [sum_comm]; /-> ⊢ ∑ y ∈ range L, ∑ x ∈ range L, f x y = 2⁻¹ • (∑ y ∈ range L, ∑ x ∈ range L, f x y + …) -/ module

/-- The checker visits a place and its transpose together, from the higher level. -/
theorem sum_labels_symmetrised (F : Label → Label → ℝ) :
    ∑ x ∈ labels L, ∑ y ∈ labels L, F x y =
      (∑ l ∈ range L, ∑ k ∈ range L, ∑ i ∈ range ((L + 1 - l) / 2),
        ∑ j ∈ range ((l + 2 * i + 2 - k) / 2),
        sea_copies (l + 2 * i - (k + 2 * j)) * (F ⟨l, i⟩ ⟨k, j⟩ + F ⟨k, j⟩ ⟨l, i⟩)) / 2 := by
  let w (x y : Label) : ℕ :=
    if y.1 + 2 * y.2 ≤ x.1 + 2 * x.2 then sea_copies (x.1 + 2 * x.2 - (y.1 + 2 * y.2)) else 0
  have two (x y) : (w x y + w y x : ℝ) = 2 := by norm_cast; /-> ⊢ w x y + w y x = 2 -/ grind [sea_copies]
  trans (∑ x ∈ labels L, ∑ y ∈ labels L, w x y * (F x y + F y x)) / 2
  --> ⊢ ∑ x ∈ labels L, ∑ y ∈ labels L, F x y = (∑ x ∈ labels L, ∑ y ∈ labels L, ↑(w x y) * (F x y + F y x)) / 2
  · simp only [mul_add, sum_add_distrib]
    --> ⊢ … = (∑ x ∈ labels L, ∑ x_1 ∈ labels L, ↑(w x x_1) * F x x_1 + ∑ x ∈ labels L, ∑ x_1 ∈ labels L, ↑(w x x_1) * F x_1 x) / 2
    rw [sum_comm (f := fun x y => w x y * F y x)]
    --> ⊢ … = (… + ∑ y ∈ labels L, ∑ x ∈ labels L, ↑(w x y) * F y x) / 2
    simp [← sum_add_distrib, ← add_mul, two, ← mul_sum]
  --> ⊢ (∑ x ∈ labels L, ∑ y ∈ labels L, ↑(w x y) * (F x y + F y x)) / 2 = …
  simp only [labels, sum_sigma, w, Nat.cast_ite, Nat.cast_zero, ite_zero_mul]
  --> ⊢ (∑ x ∈ range L, ∑ x_1 ∈ range ((L + 1 - x) / 2), ∑ x_2 ∈ range L, ∑ x_3 ∈ range ((L + 1 - x_2) / 2), if x_2 + 2 * x_3 ≤ x + 2 * x_1 then ↑(sea_copies (x + 2 * x_1 - (x_2 + 2 * x_3))) * (F ⟨x, x_1⟩ ⟨x_2, x_3⟩ + F ⟨x_2, x_3⟩ ⟨x, x_1⟩) else 0) / 2 = …
  congr! 2 with l
  --> l : ℕ;  a✝ : l ∈ range L
  --> ⊢ (∑ x ∈ range ((L + 1 - l) / 2), ∑ x_1 ∈ range L, ∑ x_2 ∈ range ((L + 1 - x_1) / 2), if x_1 + 2 * x_2 ≤ l + 2 * x then ↑(sea_copies (l + 2 * x - (x_1 + 2 * x_2))) * (F ⟨l, x⟩ ⟨x_1, x_2⟩ + F ⟨x_1, x_2⟩ ⟨l, x⟩) else 0) = …
  simp only [← sum_filter, sum_comm (t := range L)]
  --> ⊢ ∑ y ∈ range L, ∑ x ∈ range ((L + 1 - l) / 2), ∑ a ∈ range ((L + 1 - y) / 2) with y + 2 * a ≤ l + 2 * x, ↑(sea_copies (l + 2 * x - (y + 2 * a))) * (F ⟨l, x⟩ ⟨y, a⟩ + F ⟨y, a⟩ ⟨l, x⟩) = …
  congr! 3; /-> a✝¹ : x✝¹ ∈ range L;  a✝ : x✝ ∈ range ((L + 1 - l) / 2)  ⊢ {a ∈ range ((L + 1 - x✝¹) / 2) | x✝¹ + 2 * a ≤ l + 2 * x✝} = range ((l + 2 * x✝ + 2 - x✝¹) / 2) -/ grind

/-- A sum over all cells, with the sum over the orders innermost, as in the checker. -/
theorem overCells_labels (F : ℕ → Label → Label → M) :
    overCells L F =
      ∑ x ∈ labels L, ∑ y ∈ labels L, ∑ m ∈ range (min x.1 y.1 + 1), sea_copies m • F m x y := by
  rw [overCells, sum_orders L fun m => ∑ x ∈ rows L m, ∑ y ∈ rows L m, F m x y]
  --> ⊢ ∑ m ∈ range L, sea_copies m • ∑ x ∈ rows L m, ∑ y ∈ rows L m, F m x y = …
  simp only [← sum_product' (rows ..), smul_sum]
  --> ⊢ ∑ x ∈ range L, ∑ x_1 ∈ rows L x ×ˢ rows L x, sea_copies x • F x x_1.1 x_1.2 = …
  rw [sum_comm' (t' := labels L ×ˢ labels L) (s' := fun x => range (min x.1.1 x.2.1 + 1))
    (by grind), sum_product]

/-- For a diagonal, it sorts the entries by their two levels. -/
theorem overCells_levels (F : ℕ → Label → Label → M) :
    overCells L F = ∑ n ∈ range L, ∑ o ∈ range L, ∑ j ∈ range (o / 2 + 1), ∑ i ∈ range (n / 2 + 1),
      ∑ m ∈ range (min (n - 2 * i) (o - 2 * j) + 1),
      sea_copies m • F m ⟨n - 2 * i, i⟩ ⟨o - 2 * j, j⟩ := by
  simp only [overCells_labels, sum_labels]
  --> ⊢ ∑ x ∈ range L, ∑ x_1 ∈ range (x / 2 + 1), ∑ x_2 ∈ range L, ∑ x_3 ∈ range (x_2 / 2 + 1), ∑ m ∈ range (min (x - 2 * x_1) (x_2 - 2 * x_3) + 1), sea_copies m • F m ⟨x - 2 * x_1, x_1⟩ ⟨x_2 - 2 * x_3, x_3⟩ = …
  exact sum_congr rfl fun _ _ => sum_comm.trans (sum_congr rfl fun _ _ => sum_comm)

/-! ### Operators -/

theorem blockOp_add : blockOp L a + blockOp L b = blockOp L fun m x y => a m x y + b m x y := by
  simp only [blockOp, Complex.ofReal_add, add_smul, sum_add_distrib]

theorem blockOp_sub : blockOp L a - blockOp L b = blockOp L fun m x y => a m x y - b m x y := by
  simp [sub_eq_iff_eq_add, blockOp_add]

theorem star_blockOp : star (blockOp L a) = blockOp L fun m x y => a m y x := by
  simp only [blockOp, star_sum, star_smul, star_ketBra, RCLike.star_def, Complex.conj_ofReal]
  --> ⊢ ∑ x ∈ Ioo (-↑L) ↑L, ∑ x_1 ∈ rows L x.natAbs, ∑ x_2 ∈ rows L x.natAbs, ↑(a x.natAbs x_1 x_2) • ketBra (labelVec x x_2) (labelVec x x_1) = ∑ x ∈ Ioo (-↑L) ↑L, ∑ x_1 ∈ rows L x.natAbs, ∑ x_2 ∈ rows L x.natAbs, ↑(a x.natAbs x_2 x_1) • ketBra (labelVec x x_1) (labelVec x x_2)
  exact sum_congr rfl fun _ _ => sum_comm

theorem isHS_blockOp : IsHS (blockOp L a) :=
  IsTraceClass.isHS
    (.sum _ fun _ => .sum _ fun _ => .sum _ fun _ => (isTraceClass_ketBra ..).smul _)

/-- Empty levels don't matter. -/
theorem blockOp_eq_blockOp
    (h : ∀ m x y, a m x y ≠ 0 → x ∈ labels (min L L') ∧ y ∈ labels (min L L')) :
    blockOp L a = blockOp L' a := by
  simp only [blockOp, sum_sigma']
  --> ⊢ ∑ x ∈ (Ioo (-↑L) ↑L).sigma fun a => (rows L a.natAbs).sigma fun a_1 => rows L a.natAbs, ↑(a x.fst.natAbs x.snd.fst x.snd.snd) • ketBra (labelVec x.fst x.snd.fst) (labelVec x.fst x.snd.snd) = ∑ x ∈ (Ioo (-↑L') ↑L').sigma fun a => (rows L' a.natAbs).sigma fun a_1 => rows L' a.natAbs, ↑(a x.fst.natAbs x.snd.fst x.snd.snd) • ketBra (labelVec x.fst x.snd.fst) (labelVec x.fst x.snd.snd)
  refine sum_congr_of_eq_on_inter ?_ ?_ fun _ _ _ => rfl <;> rintro ⟨m, x, y⟩ mem out <;>
    rw [show a m.natAbs x y = 0 by grind, Complex.ofReal_zero, zero_smul]

theorem mul_blockOp :
    A * blockOp L a = ∑ m ∈ Ioo (-L : ℤ) L, ∑ x ∈ rows L m.natAbs, ∑ y ∈ rows L m.natAbs,
      (a m.natAbs x y : ℂ) • ketBra (A (labelVec m x)) (labelVec m y) := by
  simp only [blockOp, mul_sum, mul_smul_comm, mul_ketBra]

theorem inner_labelVec (hx : x ∈ rows L m.natAbs) (hy : y ∈ rows L m'.natAbs) :
    ⟪labelVec m x, labelVec m' y⟫ = if m = m' ∧ x = y then 1 else 0 :=
  (inner_basis (by grind) (by grind) rfl).trans (if_congr (by grind [Sigma.ext_iff]) rfl rfl)

theorem blockOp_labelVec (hy : y ∈ rows L m.natAbs) :
    blockOp L a (labelVec m y) = ∑ x ∈ rows L m.natAbs, (a m.natAbs x y : ℂ) • labelVec m x := by
  have : m ∈ Ioo (-L : ℤ) L := by grind
  simp +contextual only [blockOp, _root_.sum_apply, smul_apply, ketBra_apply,
    inner_labelVec (L := L), hy]
  --> ⊢ ∑ x ∈ Ioo (-↑L) ↑L, ∑ x_1 ∈ rows L x.natAbs, ∑ x_2 ∈ rows L x.natAbs, ↑(a x.natAbs x_1 x_2) • (if x = m ∧ x_2 = y then 1 else 0) • labelVec x x_1 = …
  simp [ite_and, hy, this, -mem_Ioo]

theorem blockOp_mul :
    blockOp L a * blockOp L b = blockOp L fun m x y => ∑ z ∈ rows L m, a m x z * b m z y := by
  simp +contextual only [mul_blockOp, blockOp_labelVec]
  --> ⊢ ∑ x ∈ Ioo (-↑L) ↑L, ∑ x_1 ∈ rows L x.natAbs, ∑ x_2 ∈ rows L x.natAbs, ↑(b x.natAbs x_1 x_2) • ketBra (∑ x_3 ∈ rows L x.natAbs, ↑(a x.natAbs x_3 x_1) • labelVec x x_3) (labelVec x x_2) = …
  simp only [blockOp, ketBra, map_sum, map_smul, _root_.sum_apply, smul_apply, smul_sum, smul_smul,
    Complex.ofReal_sum, Complex.ofReal_mul, sum_smul, mul_comm (b _ _ _ : ℂ)]
  --> ⊢ ∑ x ∈ Ioo (-↑L) ↑L, ∑ x_1 ∈ rows L x.natAbs, ∑ x_2 ∈ rows L x.natAbs, ∑ x_3 ∈ rows L x.natAbs, (↑(a x.natAbs x_3 x_1) * ↑(b x.natAbs x_1 x_2)) • ((InnerProductSpace.rankOne ℂ) (labelVec x x_3)) (labelVec x x_2) = ∑ x ∈ Ioo (-↑L) ↑L, ∑ x_1 ∈ rows L x.natAbs, ∑ y ∈ rows L x.natAbs, ∑ i ∈ rows L x.natAbs, (↑(a x.natAbs x_1 i) * ↑(b x.natAbs i y)) • ((InnerProductSpace.rankOne ℂ) (labelVec x x_1)) (labelVec x y)
  exact sum_congr rfl fun _ _ => sum_comm.trans sum_comm_cycle

theorem inversion_labelVec (hx : x ∈ rows L m.natAbs) :
    inversion (labelVec m x) = (-1 : ℂ) ^ x.1 • labelVec m x :=
  inversion_basis (by grind)

theorem inversion_mul_blockOp :
    inversion * blockOp L a = blockOp L fun m x y => (-1) ^ x.1 * a m x y := by
  simp +contextual only [mul_blockOp, inversion_labelVec (L := L)]
  --> ⊢ ∑ x ∈ Ioo (-↑L) ↑L, ∑ x_1 ∈ rows L x.natAbs, ∑ x_2 ∈ rows L x.natAbs, ↑(a x.natAbs x_1 x_2) • ketBra ((-1) ^ x_1.fst • labelVec x x_1) (labelVec x x_2) = …
  simp [blockOp, ← smul_ketBra, smul_smul, mul_comm]

theorem blockOp_mul_inversion :
    blockOp L a * inversion = blockOp L fun m x y => (-1) ^ y.1 * a m x y := by
  rw [← star_inj, star_mul, star_inversion, star_blockOp, star_blockOp, inversion_mul_blockOp]

/-! ### Traces -/

theorem HasEntries.hsInner_eq (h : HasEntries L A a) (hA : IsHS A) :
    hsInner A (blockOp L b) = (overCells L fun m x y => a m x y * b m x y : ℝ) := by
  rw [← inner_hsMatrix hA isHS_blockOp, overCells, blockOp]
  --> ⊢ ⟪hsMatrix A, hsMatrix (∑ m ∈ Ioo (-↑L) ↑L, ∑ x ∈ rows L m.natAbs, ∑ y ∈ rows L m.natAbs, ↑(b m.natAbs x y) • ketBra (labelVec m x) (labelVec m y))⟫ = ↑(∑ m ∈ Ioo (-↑L) ↑L, ∑ x ∈ rows L m.natAbs, ∑ y ∈ rows L m.natAbs, a m.natAbs x y * b m.natAbs x y)
  push_cast [map_sum, inner_sum]
  --> ⊢ ∑ x ∈ Ioo (-↑L) ↑L, ∑ x_1 ∈ rows L x.natAbs, ∑ i ∈ rows L x.natAbs, ⟪hsMatrix A, hsMatrix (↑(b x.natAbs x_1 i) • ketBra (labelVec x x_1) (labelVec x i))⟫ = ∑ x ∈ Ioo (-↑L) ↑L, ∑ x_1 ∈ rows L x.natAbs, ∑ x_2 ∈ rows L x.natAbs, ↑(a x.natAbs x_1 x_2) * ↑(b x.natAbs x_1 x_2)
  congr! 3 with m _ x hx y hy
  --> m : ℤ;  a✝ : m ∈ Ioo (-↑L) ↑L;  x : Label;  hx : x ∈ rows L m.natAbs;  y : Label
  --> hy : y ∈ rows L m.natAbs
  --> ⊢ ⟪hsMatrix A, hsMatrix (↑(b m.natAbs x y) • ketBra (labelVec m x) (labelVec m y))⟫ = ↑(a m.natAbs x y) * ↑(b m.natAbs x y)
  rw [map_smul, inner_smul_right, inner_hsMatrix hA (isHS_ketBra ..), hsInner_ketBra,
    ← inner_conj_symm, h m x hx y hy, Complex.conj_ofReal, mul_comm]

theorem hsInner_blockOp :
    hsInner (blockOp L a) (blockOp L b) = (overCells L fun m x y => a m x y * b m x y : ℝ) := by
  refine HasEntries.hsInner_eq (fun m x hx y hy => ?_) isHS_blockOp
  --> m : ℤ;  x : Label;  hx : x ∈ rows L m.natAbs;  y : Label;  hy : y ∈ rows L m.natAbs
  --> ⊢ ⟪labelVec m x, (blockOp L a) (labelVec m y)⟫ = ↑(a m.natAbs x y)
  simp +contextual only [blockOp_labelVec hy, inner_sum, inner_smul_right, inner_labelVec hx]
  --> ⊢ (∑ x_1 ∈ rows L m.natAbs, ↑(a m.natAbs x_1 y) * if True ∧ x = x_1 then 1 else 0) = ↑(a m.natAbs x y)
  simp [hx]

theorem hsNorm_blockOp_sq : hsNorm (blockOp L a) ^ 2 = overCells L fun m x y => a m x y * a m x y :=
  Complex.ofReal_injective (isHS_blockOp.hsInner_self.symm.trans hsInner_blockOp)

/-- **The distance of an operator from a matrix** needs only those entries that the matrix has. -/
theorem HasEntries.hsNorm_sub_sq (h : HasEntries L A a) (hA : IsHS A) :
    hsNorm (blockOp L b - A) ^ 2 =
      hsNorm A ^ 2 + overCells L fun m x y => (b m x y - 2 * a m x y) * b m x y := by
  rw [hsNorm_sub_rev, hA.hsNorm_sub_sq isHS_blockOp, h.hsInner_eq hA, hsNorm_blockOp_sq,
    Complex.ofReal_re]
  --> ⊢ ((hsNorm A ^ 2 - 2 * overCells L fun m x y => a m x y * b m x y) + overCells L fun m x y => b m x y * b m x y) = …
  simp only [overCells, sub_mul, sum_sub_distrib, mul_assoc, ← mul_sum]
  ring

/-- The norm of a matrix whose entries have the same bounds for all orders. -/
theorem hsLe_blockOp {δ : Label → Label → ℝ} (h : ∀ m x y, m ≤ x.1 → m ≤ y.1 → |a m x y| ≤ δ x y) :
    HSLe (blockOp L a)
      √(∑ x ∈ labels L, ∑ y ∈ labels L, (2 * min x.1 y.1 + 1 : ℕ) * δ x y ^ 2) := by
  refine isHS_blockOp.hsLe_sqrt ?_
  --> ⊢ hsNorm (blockOp L a) ^ 2 ≤ ∑ x ∈ labels L, ∑ y ∈ labels L, ↑(2 * min x.fst y.fst + 1) * δ x y ^ 2
  simp only [hsNorm_blockOp_sq, overCells_labels, nsmul_eq_mul, ← sq, ← sq_abs (a ..)]
  --> ⊢ ∑ x ∈ labels L, ∑ x_1 ∈ labels L, ∑ x_2 ∈ range (min x.fst x_1.fst + 1), ↑(sea_copies x_2) * |a x_2 x x_1| ^ 2 ≤ …
  gcongr with x _ y
  --> x : Label;  a✝¹ : x ∈ labels L;  y : Label;  a✝ : y ∈ labels L
  --> ⊢ ∑ x_1 ∈ range (min x.fst y.fst + 1), ↑(sea_copies x_1) * |a x_1 x y| ^ 2 ≤ …
  trans ∑ m ∈ range (min x.1 y.1 + 1), sea_copies m * δ x y ^ 2
  --> ⊢ … ≤ ∑ m ∈ range (min x.fst y.fst + 1), ↑(sea_copies m) * δ x y ^ 2
  · gcongr; /-> a✝² : x✝ ∈ labels L;  x : ℕ;  a✝ : x ∈ range (min x✝.fst y.fst + 1)  ⊢ |a x x✝ y| ≤ δ x✝ y -/ apply h <;> grind
  --> ⊢ ∑ m ∈ range (min x.fst y.fst + 1), ↑(sea_copies m) * δ x y ^ 2 ≤ ↑(2 * min x.fst y.fst + 1) * δ x y ^ 2
  · rw [sum_copies]; simp; /-> ⊢ δ x y ^ 2 + 2 * (min ↑x.fst ↑y.fst * δ x y ^ 2) ≤ (2 * min ↑x.fst ↑y.fst + 1) * δ x y ^ 2 -/ linarith

end Jellium.Sharp.Sea

end

end Jellium.Upper.Sharp.Sea.Block

section Jellium.Upper.Sharp.Sea.Transform

/-!
# From tables to matrices and back

The product of two orbitals is a finite table. Its inner product with a field is an entry of that
field's matrix, and a combination of such products is the diagonal of a matrix. The checker sorts
both sums by levels, so that each stage has few indices.

`n` and `o` are levels. Their product has only the degrees of the same parity as `n + o`, which we
number by `h`. The main statements are `LensChecks.hasEntries` and `LensChecks.diagonal_blockOp`.
-/

open Real Finset Numerics Jellium.Math Jellium.Kick Jellium.Dipoles
open scoped Shortcuts ComplexConjugate ComplexInnerProductSpace

noncomputable section

namespace Jellium.Sharp.Sea

/-- The tables of polynomials are large enough, and that of Gaunt's coefficients is in order. -/
structure LensChecks : Prop where
  terms : 2 * sea_most_levels + 3 ≤ sea_most_terms
  triples : ∀ l < sea_most_levels, ∀ k < l + 1, ∀ m < k + 1, ∀ axis < 3,
    sea_triple_index (sea_triple m l k) axis = if axis = 0 then m else if axis = 1 then l else k

/-- A combination of the partial waves in a product of two levels. -/
def pairVec (n o : ℕ) (G : ℕ → ℝ) : Orbital :=
  ∑ h ∈ range ((n + o) / 2 + 1), (G h : ℂ) • lensVec n o (sea_degree n o h)

/-- A field on the first panel, with `N` degrees and these coefficients. -/
def lowField (N : ℕ) (c : ℕ → ℕ → ℝ) : Orbital :=
  ∑ x ∈ range N ×ˢ range sea_most_terms, (c x.1 x.2 : ℂ) • basis 1 x.1 x.2 0

/-- The radial integral of partial wave number `h` of field `t`, between the levels `o ≤ n`. -/
def radialIntegral (t n o h : ℕ) : ℝ :=
  letI l := sea_degree n o h
  if o ≤ n ∧ 2 * h ≤ n + o then
    (-1) ^ l * ∑ i ∈ range (n + o + 4),
      sea_fold n o i * ∑ j ∈ range (sea_terms t 0 l), sea_lens l j i * sea_coeff t 0 l j
  else 0

/-- The matrix of the first `2 H` partial waves of field `t`, followed by the inversion. -/
def elements (t H : ℕ) : BlockMatrix := fun m x y =>
  letI n := x.1 + 2 * x.2;
  letI o := y.1 + 2 * y.2
  ∑ h ∈ Ico (sea_apart x.1 y.1 / 2) (min H ((x.1 + y.1) / 2 + 1)),
    radialIntegral t (max n o) (min n o) h * sea_gaunt (sea_triple m x.1 y.1) h

/-- What the rows of level `n` in the column `y` give to one partial wave of the diagonal. -/
def columnWave (a : BlockMatrix) (h n : ℕ) (y : Label) : ℝ :=
  ∑ i ∈ range (n / 2 + 1), ∑ m ∈ range (min (n - 2 * i) y.1 + 1),
    sea_copies m * (a m ⟨n - 2 * i, i⟩ y * sea_gaunt (sea_triple m (n - 2 * i) y.1) h)

variable {L N H n o l k i j t μ : ℕ} {m : ℤ} {x y : Label} {a : BlockMatrix} {G : ℕ → ℝ}
  {c c' : ℕ → ℕ → ℝ}

theorem sea_degree_comm (n o : ℕ) : sea_degree n o = sea_degree o n := by
  unfold sea_degree; /-> ⊢ (fun h => (n + o) % 2 + 2 * h) = fun h => (o + n) % 2 + 2 * h -/ rw [add_comm n]

theorem pairVec_comm (n o : ℕ) : pairVec n o = pairVec o n := by
  unfold pairVec; /-> ⊢ (fun G => ∑ h ∈ range ((n + o) / 2 + 1), ↑(G h) • lensVec n o (sea_degree n o h)) = fun G => ∑ h ∈ range ((o + n) / 2 + 1), ↑(G h) • lensVec o n (sea_degree o n h) -/ rw [add_comm n, sea_degree_comm, lensVec_comm]

theorem sea_triple_comm (m l k : ℕ) : sea_triple m l k = sea_triple m k l := by
  simp only [sea_triple, sea_first_triple, max_comm, min_comm]

theorem sea_apart_comm (l k : ℕ) : sea_apart l k = sea_apart k l := add_comm ..

theorem elements_comm (x y : Label) : elements t H μ x y = elements t H μ y x := by
  rw [elements, elements, add_comm x.1 y.1, sea_triple_comm, sea_apart_comm, max_comm,
    min_comm (_ + _)]

theorem gaunt_triangle (hl : μ ≤ l) (hk : μ ≤ k) (h : sea_triangle l k i ≠ 1) :
    gaunt μ l k (sea_degree l k i) = 0 := by
  obtain h | h | h : l + k < 2 * i ∨ sea_degree l k i + k < l ∨ sea_degree l k i + l < k := by
    grind [sea_triangle, sea_apart, sea_degree]
  exacts [gaunt_eq_zero hl hk (by grind [sea_degree]), gaunt_eq_zero_of_lt hk h,
    gaunt_comm ▸ gaunt_eq_zero_of_lt hl h]

theorem sum_partners (f : ℕ → ℝ) : ∑ x ∈ range (sea_partners n l i), f (sea_partner n l x) =
    ∑ o ∈ range (n + 1), if ((n + o + l) % 2 = 0 ∧ l ≤ n + o) ∧ i < n + o + 4 then f o else 0 := by
  rw [← sum_filter]
  --> ⊢ … = ∑ a ∈ range (n + 1) with ((n + a + l) % 2 = 0 ∧ l ≤ n + a) ∧ i < n + a + 4, f a
  apply sum_nbij' (sea_partner n l) fun o => (n - o) / 2 <;>
    simp [sea_partners, sea_partner] <;> omega

theorem pairVec_eq (h : n + o < k) :
    pairVec n o G = ∑ l ∈ range k,
      ((if (n + o + l) % 2 = 0 ∧ l ≤ n + o then G (l / 2) else 0 : ℝ) : ℂ) • lensVec n o l := by
  simp only [apply_ite Complex.ofReal, ite_smul, Complex.ofReal_zero, zero_smul, ← sum_filter]
  --> ⊢ pairVec n o G = ∑ a ∈ range k with (n + o + a) % 2 = 0 ∧ a ≤ n + o, ↑(G (a / 2)) • lensVec n o a
  apply sum_nbij' (sea_degree n o) (· / 2) <;> grind [sea_degree]

/-- A product of two orbitals depends on their degrees only through Gaunt's coefficients. -/
theorem diagonal_ketBra_eq (hl : m.natAbs ≤ l) (hk : m.natAbs ≤ k) (hn : l + 2 * i = n)
    (ho : k + 2 * j = o) :
    diagonal (ketBra (basis 0 l i m) (inversion (basis 0 k j m))) =
      pairVec n o fun h => gaunt m.natAbs l k (sea_degree n o h) := by
  rw [inversion_basis hk, ketBra, map_smulₛₗ, map_smul, ← ketBra,
    diagonal_ketBra_basis (N := n + o + 1) hl hk (by omega), hn, ho, smul_sum,
    pairVec_eq (lt_add_one _)]
  --> ⊢ ∑ x ∈ range (n + o + 1), (starRingEnd ℂ) ((-1) ^ k) • ↑((-1) ^ k * gaunt m.natAbs l k x) • lensVec n o x = ∑ l_1 ∈ range (n + o + 1), ↑(if (n + o + l_1) % 2 = 0 ∧ l_1 ≤ n + o then gaunt m.natAbs l k (sea_degree n o (l_1 / 2)) else 0) • lensVec n o l_1
  congr! 1 with L
  --> L : ℕ;  a✝ : L ∈ range (n + o + 1)
  --> ⊢ (starRingEnd ℂ) ((-1) ^ k) • ↑((-1) ^ k * gaunt m.natAbs l k L) • lensVec n o L = ↑(if (n + o + L) % 2 = 0 ∧ L ≤ n + o then gaunt m.natAbs l k (sea_degree n o (L / 2)) else 0) • lensVec n o L
  split_ifs with h
  --> h : (n + o + L) % 2 = 0 ∧ L ≤ n + o
  --> ⊢ … = ↑(gaunt m.natAbs l k (sea_degree n o (L / 2))) • lensVec n o L
  · simp [smul_smul, ← mul_assoc, ← mul_pow, show sea_degree n o (L / 2) = L by grind [sea_degree]]
  --> h : ¬((n + o + L) % 2 = 0 ∧ L ≤ n + o)
  --> ⊢ (starRingEnd ℂ) ((-1) ^ k) • ↑((-1) ^ k * gaunt m.natAbs l k L) • lensVec n o L = ↑0 • lensVec n o L
  · simp [gaunt_eq_zero (L := L) hl hk (by omega)]

theorem inner_basis_field (h : sea_is_field t = 1) :
    ⟪basis 1 l j 0, tableVec t⟫ = sea_coeff t 0 l j := by
  simpa [sea_is_field_iff.1 h, sea_panel] using @inner_basis_tableVec t 0 l j

theorem lowField_add : lowField N c + lowField N c' = lowField N fun l j => c l j + c' l j := by
  simp only [lowField, Complex.ofReal_add, add_smul, sum_add_distrib]

/-- The squared distance of a field on the first panel from a table. -/
theorem norm_lowField_sub_sq (ht : sea_is_field t = 1) :
    ‖lowField N c - tableVec t‖ ^ 2 =
      sea_norm t ^ 2 +
        ∑ l ∈ range N, ∑ j ∈ range sea_most_terms, c l j * (c l j - 2 * sea_coeff t 0 l j) := by
  have unit : Orthonormal ℂ fun x : ℕ × ℕ => basis 1 x.1 x.2 0 := by
    simp [orthonormal_iff_ite, inner_basis]
  rw [norm_sub_sq (𝕜 := ℂ), ← inner_self_eq_norm_sq (𝕜 := ℂ), norm_tableVec, lowField,
    unit.inner_sum, sum_inner, add_comm]
  --> ⊢ sea_norm t ^ 2 + (RCLike.re (∑ i ∈ range N ×ˢ range sea_most_terms, (starRingEnd ℂ) ↑(c i.1 i.2) * ↑(c i.1 i.2)) - 2 * RCLike.re (∑ i ∈ range N ×ˢ range sea_most_terms, ⟪↑(c i.1 i.2) • basis 1 i.1 i.2 0, tableVec t⟫)) = …
  simp only [inner_smul_left, inner_basis_field ht]
  --> ⊢ sea_norm t ^ 2 + (… - 2 * RCLike.re (∑ x ∈ range N ×ˢ range sea_most_terms, (starRingEnd ℂ) ↑(c x.1 x.2) * ↑(sea_coeff t 0 x.1 x.2))) = …
  simp [sum_product, mul_sub, mul_sum, mul_left_comm]

namespace LensChecks

variable (h : LensChecks)
include h

/-- The table of Gaunt's coefficients is exact. -/
theorem gaunt_eq (hl : μ ≤ l ∧ l < sea_most_levels) (hk : μ ≤ k ∧ k < sea_most_levels) :
    sea_gaunt (sea_triple μ l k) i = gaunt μ l k (sea_degree l k i) := by
  wlog le : k ≤ l
  --> this : ∀ {l k i μ : ℕ}, LensChecks → μ ≤ l ∧ l < sea_most_levels → μ ≤ k ∧ k < sea_most_levels → k ≤ l → sea_gaunt (sea_triple μ l k) i = gaunt μ l k (sea_degree l k i)
  --> le : ¬k ≤ l
  · rw [sea_triple_comm, gaunt_comm, sea_degree_comm, this h hk hl (by omega)]
  --> le : k ≤ l
  simp (disch := omega) only [sea_gaunt, h.triples, Nat.reduceEqDiff, ite_true, ite_false,
    sea_node_harmonic, hl.1, hk.1]
  --> ⊢ (if sea_triangle l k i = 1 then 2 * ∑ x ∈ range (sea_nodes 0), sea_test (sea_degree l k i) x * (sea_harmonic μ l (sea_node 1 x) * sea_harmonic μ k (sea_node 1 x)) else 0) = gaunt μ l k (sea_degree l k i)
  split_ifs with triangle
  --> triangle : sea_triangle l k i = 1  ⊢ … = gaunt μ l k (sea_degree l k i)
  exacts [sum_test_harmonics hl.1 hk.1 (by grind [sea_degree, sea_nodes, sea_triangle, h.terms])
      (by grind [sea_degree]),
    (gaunt_triangle hl.1 hk.1 triangle).symm]

theorem gaunt_eq_zero (hl : μ ≤ l ∧ l < sea_most_levels) (hk : μ ≤ k ∧ k < sea_most_levels)
    (no : sea_triangle l k i ≠ 1) : sea_gaunt (sea_triple μ l k) i = 0 :=
  (h.gaunt_eq hl hk).trans (gaunt_triangle hl.1 hk.1 no)

/-- A field meets a product of two levels only through its radial integrals. -/
theorem inner_pairVec (ht : sea_is_field t = 1) (hn : n < sea_most_levels)
    (ho : o < sea_most_levels) :
    (-1) ^ (n + o) * ⟪pairVec n o G, tableVec t⟫ =
      (∑ k ∈ range ((n + o) / 2 + 1), radialIntegral t (max n o) (min n o) k * G k : ℝ) := by
  wlog le : o ≤ n
  --> this : ∀ {n o t : ℕ} {G : ℕ → ℝ}, LensChecks → sea_is_field t = 1 → n < sea_most_levels → o < sea_most_levels → o ≤ n → (-1) ^ (n + o) * ⟪pairVec n o G, tableVec t⟫ = ↑(∑ k ∈ range ((n + o) / 2 + 1), radialIntegral t (max n o) (min n o) k * G k)
  --> le : ¬o ≤ n
  · rw [add_comm n, pairVec_comm, max_comm, min_comm, this h ht ho hn (by omega)]
  --> le : o ≤ n
  rw [max_eq_left le, min_eq_right le, pairVec, sum_inner, mul_sum, Complex.ofReal_sum]
  --> ⊢ ∑ i ∈ range ((n + o) / 2 + 1), (-1) ^ (n + o) * ⟪↑(G i) • lensVec n o (sea_degree n o i), tableVec t⟫ = ∑ i ∈ range ((n + o) / 2 + 1), ↑(radialIntegral t n o i * G i)
  congr! 1 with k hk
  --> k : ℕ;  hk : k ∈ range ((n + o) / 2 + 1)
  --> ⊢ (-1) ^ (n + o) * ⟪↑(G k) • lensVec n o (sea_degree n o k), tableVec t⟫ = ↑(radialIntegral t n o k * G k)
  have := h.terms
  --> this : 2 * sea_most_levels + 3 ≤ sea_most_terms
  rw [inner_smul_left, lensVec_eq le (by omega) (by grind [sea_degree]), radialIntegral,
    ite_eq_left (by grind), neg_one_pow_congr (n := sea_degree n o k) (by grind [sea_degree])]
  --> ⊢ (-1) ^ sea_degree n o k * ((starRingEnd ℂ) ↑(G k) * ⟪∑ j ∈ range sea_most_terms, ↑(∑ i ∈ range (n + o + 4), sea_lens (sea_degree n o k) j i * sea_fold n o i) • basis 1 (sea_degree n o k) j 0, tableVec t⟫) = ↑(((-1) ^ sea_degree n o k * ∑ i ∈ range (n + o + 4), sea_fold n o i * ∑ j ∈ range (sea_terms t 0 (sea_degree n o k)), sea_lens (sea_degree n o k) j i * sea_coeff t 0 (sea_degree n o k) j) * G k)
  simp only [sum_inner, inner_smul_left, inner_basis_field ht, Complex.conj_ofReal]
  --> ⊢ (-1) ^ sea_degree n o k * (↑(G k) * ∑ x ∈ range sea_most_terms, ↑(∑ i ∈ range (n + o + 4), sea_lens (sea_degree n o k) x i * sea_fold n o i) * ↑(sea_coeff t 0 (sea_degree n o k) x)) = …
  rw [← sum_subset (s₁ := range (sea_terms t 0 (sea_degree n o k)))
    (fun _ hj => mem_range.2 (term_spec hj).2.1)
    fun j _ hj => by simp [sea_coeff, mt mem_range.2 hj]]
  --> ⊢ (-1) ^ sea_degree n o k * (↑(G k) * ∑ x ∈ …, ↑(∑ i ∈ range (n + o + 4), sea_lens (sea_degree n o k) x i * sea_fold n o i) * ↑(sea_coeff t 0 (sea_degree n o k) x)) = ↑(((-1) ^ sea_degree n o k * ∑ i ∈ range (n + o + 4), sea_fold n o i * ∑ j ∈ range (sea_terms t 0 (sea_degree n o k)), …) * G k)
  push_cast [mul_sum, sum_mul]
  --> ⊢ ∑ x ∈ …, ∑ i ∈ range (n + o + 4), (-1) ^ sea_degree n o k * (↑(G k) * (↑(sea_lens (sea_degree n o k) x i) * ↑(sea_fold n o i) * …)) = ∑ x ∈ range (n + o + 4), ∑ x_1 ∈ …, (-1) ^ sea_degree n o k * (↑(sea_fold n o x) * (↑(sea_lens (sea_degree n o k) x_1 x) * ↑(sea_coeff t 0 (sea_degree n o k) x_1))) * ↑(G k)
  rw [sum_comm]; congr! 2; /-> a✝¹ : x✝¹ ∈ range (n + o + 4);  a✝ : x✝ ∈ range (sea_terms t 0 (sea_degree n o k))  ⊢ (-1) ^ sea_degree n o k * (↑(G k) * (↑(sea_lens (sea_degree n o k) x✝ x✝¹) * ↑(sea_fold n o x✝¹) * ↑(sea_coeff t 0 (sea_degree n o k) x✝))) = (-1) ^ sea_degree n o k * (↑(sea_fold n o x✝¹) * (↑(sea_lens (sea_degree n o k) x✝ x✝¹) * ↑(sea_coeff t 0 (sea_degree n o k) x✝))) * ↑(G k) -/ ring

variable (hL : L ≤ sea_most_levels)
include hL

/-- The product of two orbitals, with the checker's table of Gaunt's coefficients. -/
theorem diagonal_orbs (hx : x ∈ rows L m.natAbs) (hy : y ∈ rows L m.natAbs) :
    diagonal (ketBra (labelVec m x) (inversion (labelVec m y))) =
      pairVec (x.1 + 2 * x.2) (y.1 + 2 * y.2) (sea_gaunt (sea_triple m.natAbs x.1 y.1)) := by
  rw [labelVec, labelVec, diagonal_ketBra_eq (by grind) (by grind) rfl rfl]
  --> ⊢ (pairVec (x.fst + 2 * x.snd) (y.fst + 2 * y.snd) fun h => gaunt m.natAbs x.fst y.fst (sea_degree (x.fst + 2 * x.snd) (y.fst + 2 * y.snd) h)) = …
  congr 1 with i
  --> i : ℕ
  --> ⊢ gaunt m.natAbs x.fst y.fst (sea_degree (x.fst + 2 * x.snd) (y.fst + 2 * y.snd) i) = sea_gaunt (sea_triple m.natAbs x.fst y.fst) i
  rw [h.gaunt_eq (by grind) (by grind)]
  --> ⊢ … = gaunt m.natAbs x.fst y.fst (sea_degree x.fst y.fst i)
  grind [sea_degree]

/-- **The matrix of a field.** -/
theorem hasEntries (ht : sea_is_field t = 1) (hH : ∀ l < 2 * L, 2 * H ≤ l → sea_terms t 0 l = 0) :
    HasEntries L (invertedBlock (tableVec t)) (elements t H) := fun m x hx y hy => by
  --> ⊢ ⟪labelVec m x, (invertedBlock (tableVec t)) (labelVec m y)⟫ = ↑(elements t H m.natAbs x y)
  obtain ⟨_, _⟩ := And.intro (mem_rows.1 hx) (mem_rows.1 hy)
  --> left✝ : x.fst + 2 * x.snd < L ∧ m.natAbs ≤ x.fst;  right✝ : y.fst + 2 * y.snd < L ∧ m.natAbs ≤ y.fst
  rw [elements, sum_subset (s₂ := range ((x.1 + 2 * x.2 + (y.1 + 2 * y.2)) / 2 + 1))
    (by grind) fun i hi out => ?_]
  --> ⊢ … = ↑(∑ x_1 ∈ range ((x.fst + 2 * x.snd + (y.fst + 2 * y.snd)) / 2 + 1), radialIntegral t (max (x.fst + 2 * x.snd) (y.fst + 2 * y.snd)) (min (x.fst + 2 * x.snd) (y.fst + 2 * y.snd)) x_1 * sea_gaunt (sea_triple m.natAbs x.fst y.fst) x_1)
  · rw [← h.inner_pairVec ht (by omega) (by omega), ← h.diagonal_orbs hL hx hy,
      ← inner_conj_symm _ (tableVec t), inner_diagonal (isHS_ketBra ..), hsInner_ketBra,
      inner_conj_symm, invertedBlock_apply, mul_apply_eq_comp, ← inner_inversion,
      inversion_labelVec hx, inversion_labelVec hy, inner_smul_left, mul_apply_eq_comp,
      ← star_fermiProj, inner_star_apply, labelVec, proj_basis (by omega), map_smul,
      inner_smul_right]
    --> ⊢ (starRingEnd ℂ) ((-1) ^ x.fst) * ⟪basis 0 x.fst x.snd m, (localOp (tableVec t)) (labelVec m y)⟫ = (-1) ^ … * ((-1) ^ y.fst * ⟪basis 0 x.fst x.snd m, (localOp (tableVec t)) (labelVec m y)⟫)
    simp [pow_add, ← mul_assoc, mul_assoc ((-1 : ℂ) ^ _) ((-1) ^ _) ((-1) ^ _), ← mul_pow]
  -- The other terms lack either the partial wave or Gaunt's coefficient.
  --> i : ℕ;  hi : i ∈ range ((x.fst + 2 * x.snd + (y.fst + 2 * y.snd)) / 2 + 1)
  --> out : i ∉ Ico (sea_apart x.fst y.fst / 2) (min H ((x.fst + y.fst) / 2 + 1))
  --> ⊢ radialIntegral t (max (x.fst + 2 * x.snd) (y.fst + 2 * y.snd)) (min (x.fst + 2 * x.snd) (y.fst + 2 * y.snd)) i * sea_gaunt (sea_triple m.natAbs x.fst y.fst) i = 0
  by_cases triangle : sea_triangle x.1 y.1 i = 1
  --> triangle : sea_triangle x.fst y.fst i = 1
  · replace triangle := holds_iff.1 triangle
    --> triangle : sea_apart x.fst y.fst / 2 ≤ i ∧ 2 * i ≤ x.fst + y.fst
    rw [radialIntegral, hH] <;> simp [sea_degree] <;> grind
  --> triangle : ¬sea_triangle x.fst y.fst i = 1
  · rw [h.gaunt_eq_zero (by omega) (by omega) triangle, mul_zero]

/-- **The diagonal of a matrix.** -/
theorem diagonal_blockOp :
    diagonal (blockOp L a * inversion) = ∑ n ∈ range L, ∑ o ∈ range L,
      pairVec n o fun k => ∑ j ∈ range (o / 2 + 1), columnWave a k n ⟨o - 2 * j, j⟩ := by
  simp +contextual only [blockOp, sum_mul, smul_mul_assoc, ketBra_mul, star_inversion,
    map_sum, map_smul, h.diagonal_orbs hL]
  --> ⊢ ∑ x ∈ Ioo (-↑L) ↑L, ∑ x_1 ∈ rows L x.natAbs, ∑ x_2 ∈ rows L x.natAbs, ↑(a x.natAbs x_1 x_2) • pairVec (x_1.fst + 2 * x_1.snd) (x_2.fst + 2 * x_2.snd) (sea_gaunt (sea_triple x.natAbs x_1.fst x_2.fst)) = …
  refine (overCells_levels fun m x y => (a m x y : ℂ) •
    pairVec (x.1 + 2 * x.2) (y.1 + 2 * y.2) (sea_gaunt (sea_triple m x.1 y.1))).trans
    (sum_congr rfl fun n _ => sum_congr rfl fun o _ => ?_)
  --> n : ℕ;  x✝¹ : n ∈ range L;  o : ℕ;  x✝ : o ∈ range L
  --> ⊢ ∑ j ∈ range (o / 2 + 1), ∑ i ∈ range (n / 2 + 1), ∑ m ∈ range (min (n - 2 * i) (o - 2 * j) + 1), sea_copies m • ↑(a m ⟨n - 2 * i, i⟩ ⟨o - 2 * j, j⟩) • pairVec (⟨n - 2 * i, i⟩.fst + 2 * ⟨n - 2 * i, i⟩.snd) (⟨o - 2 * j, j⟩.fst + 2 * ⟨o - 2 * j, j⟩.snd) (sea_gaunt (sea_triple m ⟨n - 2 * i, i⟩.fst ⟨o - 2 * j, j⟩.fst)) = …
  simp only [pairVec, columnWave, Complex.ofReal_sum, sum_smul,
    sum_comm (s := range ((n + o) / 2 + 1))]
  congr! 3 with j hj i hi m
  --> j : ℕ;  hj : j ∈ range (o / 2 + 1);  i : ℕ;  hi : i ∈ range (n / 2 + 1);  m : ℕ
  --> a✝ : m ∈ range (min (n - 2 * i) (o - 2 * j) + 1)
  --> ⊢ sea_copies m • … • ∑ x ∈ range ((n - 2 * i + 2 * i + (o - 2 * j + 2 * j)) / 2 + 1), ↑(sea_gaunt (sea_triple m (n - 2 * i) (o - 2 * j)) x) • lensVec (n - 2 * i + 2 * i) (o - 2 * j + 2 * j) (sea_degree (n - 2 * i + 2 * i) (o - 2 * j + 2 * j) x) = ∑ x ∈ range ((n + o) / 2 + 1), ↑(↑(sea_copies m) * (a m ⟨n - 2 * i, i⟩ ⟨o - 2 * j, j⟩ * sea_gaunt (sea_triple m (n - 2 * i) (o - 2 * j)) x)) • lensVec n o (sea_degree n o x)
  rw [Nat.sub_add_cancel (by grind), Nat.sub_add_cancel (by grind)]
  --> ⊢ sea_copies m • … • ∑ x ∈ range ((n + o) / 2 + 1), … • lensVec n o (sea_degree n o x) = …
  simp only [smul_sum, Complex.ofReal_mul, mul_smul, Complex.ofReal_natCast, Nat.cast_smul_eq_nsmul]

/-- The coefficients of a sum of products over all pairs of levels. Only the part that is symmetric
in the two levels counts. -/
theorem sum_pairVec (G : ℕ → ℕ → ℕ → ℝ) :
    ∑ n ∈ range L, ∑ o ∈ range L, pairVec n o (G n o) =
      lowField (2 * L) fun l j => ∑ i ∈ range (2 * L + 2),
        sea_lens l j i * ∑ n ∈ range L, ∑ x ∈ range (sea_partners n l i),
          letI o := sea_partner n l x
          (if x < sea_partners n l 0 then sea_copies (n - o) * ((G n o (l / 2) + G o n (l / 2)) / 2)
            else 0) * sea_fold n o i := by
  have fewer {n l i x} (h : x ∈ range (sea_partners n l i)) : x < sea_partners n l 0 := by
    grind [sea_partners]
  conv_rhs =>
    --> | lowField (2 * L) fun l j => ∑ i ∈ range (2 * L + 2), sea_lens l j i * ∑ n ∈ range L, ∑ x ∈ range (sea_partners n l i), (if x < sea_partners n l 0 then ↑(sea_copies (n - sea_partner n l x)) * ((G n (sea_partner n l x) (l / 2) + G (sea_partner n l x) n (l / 2)) / 2) else 0) * sea_fold n (sea_partner n l x) i
    enter [2, l, j, 2, i, 2, 2, n]
    --> l j i n : ℕ
    rw [sum_congr rfl fun _ hx => by rw [ite_eq_left (fewer hx)],
      sum_partners fun o =>
        sea_copies (n - o) * ((G n o (l / 2) + G o n (l / 2)) / 2) * sea_fold n o i]
  --> ⊢ … = lowField (2 * L) fun l j => ∑ i ∈ range (2 * L + 2), sea_lens l j i * ∑ n ∈ range L, ∑ o ∈ range (n + 1), if ((n + o + l) % 2 = 0 ∧ l ≤ n + o) ∧ i < n + o + 4 then ↑(sea_copies (n - o)) * ((G n o (l / 2) + G o n (l / 2)) / 2) * sea_fold n o i else 0
  rw [sum_symmetrised]
  --> ⊢ 2⁻¹ • ∑ n ∈ range L, ∑ o ∈ range (n + 1), sea_copies (n - o) • (pairVec n o (G n o) + pairVec o n (G o n)) = …
  simp only [lowField, mul_sum, Complex.ofReal_sum, sum_smul, smul_sum]
  iterate 2 rw [sum_comm_cycle (s := _ ×ˢ _)]; refine sum_congr rfl fun _ _ => ?_
  --> x✝² : x✝³ ∈ range L;  x✝ : x✝¹ ∈ range (x✝³ + 1)
  --> ⊢ 2⁻¹ • sea_copies (x✝³ - x✝¹) • (pairVec x✝³ x✝¹ (G x✝³ x✝¹) + pairVec x✝¹ x✝³ (G x✝¹ x✝³)) = ∑ x ∈ range (2 * L) ×ˢ range sea_most_terms, ∑ y ∈ range (2 * L + 2), ↑(sea_lens x.1 x.2 y * if ((x✝³ + x✝¹ + x.1) % 2 = 0 ∧ x.1 ≤ x✝³ + x✝¹) ∧ y < x✝³ + x✝¹ + 4 then ↑(sea_copies (x✝³ - x✝¹)) * ((G x✝³ x✝¹ (x.1 / 2) + G x✝¹ x✝³ (x.1 / 2)) / 2) * sea_fold x✝³ x✝¹ y else 0) • basis 1 x.1 x.2 0
  rename_i n hn o ho
  --> n : ℕ;  hn : n ∈ range L;  o : ℕ;  ho : o ∈ range (n + 1)
  --> ⊢ 2⁻¹ • sea_copies (n - o) • (pairVec n o (G n o) + pairVec o n (G o n)) = ∑ x ∈ …, ∑ y ∈ range (2 * L + 2), ↑(sea_lens x.1 x.2 y * if ((n + o + x.1) % 2 = 0 ∧ x.1 ≤ n + o) ∧ y < n + o + 4 then ↑(sea_copies (n - o)) * ((G n o (x.1 / 2) + G o n (x.1 / 2)) / 2) * sea_fold n o y else 0) • basis 1 x.1 x.2 0
  obtain ⟨hn, ho, _⟩ := And.intro (mem_range.1 hn) (And.intro (mem_range_succ_iff.1 ho) h.terms)
  --> hn : n < L;  ho : o ≤ n;  right✝ : 2 * sea_most_levels + 3 ≤ sea_most_terms
  simp only [pairVec_comm o n, pairVec_eq (show n + o < 2 * L by omega), ← sum_add_distrib,
    smul_sum, sum_product]
  congr! 1 with l hl
  --> l : ℕ;  hl : l ∈ range (2 * L)  ⊢ (long)
  split_ifs with on
  swap; /-> on : ¬((n + o + l) % 2 = 0 ∧ l ≤ n + o)  ⊢ 2⁻¹ • sea_copies (n - o) • (↑0 • lensVec n o l + ↑0 • lensVec n o l) = ∑ x ∈ range sea_most_terms, ∑ x_1 ∈ range (2 * L + 2), ↑(sea_lens l x x_1 * if ((n + o + l) % 2 = 0 ∧ l ≤ n + o) ∧ x_1 < n + o + 4 then ↑(sea_copies (n - o)) * ((G n o (l / 2) + G o n (l / 2)) / 2) * sea_fold n o x_1 else 0) • basis 1 l x 0 -/ simp [on]
  --> on : (n + o + l) % 2 = 0 ∧ l ≤ n + o
  --> ⊢ 2⁻¹ • sea_copies (n - o) • (↑(G n o (l / 2)) • lensVec n o l + ↑(G o n (l / 2)) • lensVec n o l) = ∑ x ∈ range sea_most_terms, ∑ x_1 ∈ range (2 * L + 2), ↑(sea_lens l x x_1 * if ((n + o + l) % 2 = 0 ∧ l ≤ n + o) ∧ x_1 < n + o + 4 then ↑(sea_copies (n - o)) * ((G n o (l / 2) + G o n (l / 2)) / 2) * sea_fold n o x_1 else 0) • basis 1 l x 0
  simp only [lensVec_eq (L := l) ho (by omega) (by grind), on, true_and, Complex.ofReal_sum,
    sum_smul, smul_sum, ← sum_add_distrib]
  --> ⊢ ∑ x ∈ range sea_most_terms, ∑ x_1 ∈ range (n + o + 4), 2⁻¹ • sea_copies (n - o) • (↑(G n o (l / 2)) • ↑(sea_lens l x x_1 * sea_fold n o x_1) • basis 1 l x 0 + ↑(G o n (l / 2)) • ↑(sea_lens l x x_1 * sea_fold n o x_1) • basis 1 l x 0) = ∑ x ∈ range sea_most_terms, ∑ x_1 ∈ range (2 * L + 2), ↑(sea_lens l x x_1 * if x_1 < n + o + 4 then … else 0) • basis 1 l x 0
  refine sum_congr rfl fun j _ =>
    sum_subset_zero_on_sdiff (range_mono (by omega)) (by simp +contextual [-not_lt]) fun i hi => ?_
  --> j : ℕ;  x✝ : j ∈ range sea_most_terms;  i : ℕ;  hi : i ∈ range (n + o + 4)
  --> ⊢ 2⁻¹ • sea_copies (n - o) • (↑(G n o (l / 2)) • ↑(sea_lens l j i * sea_fold n o i) • basis 1 l j 0 + ↑(G o n (l / 2)) • ↑(sea_lens l j i * sea_fold n o i) • basis 1 l j 0) = ↑(sea_lens l j i * if i < n + o + 4 then … * sea_fold n o i else 0) • basis 1 l j 0
  rw [ite_eq_left (mem_range.1 hi)]; /-> ⊢ … = ↑(sea_lens l j i * (… * sea_fold n o i)) • basis 1 l j 0 -/ module

end LensChecks

end Jellium.Sharp.Sea

end

end Jellium.Upper.Sharp.Sea.Transform

section Jellium.Upper.Sharp.Sea.Tridiagonal

/-!
# The energy of a hole

Zernike's polynomials are orthogonal polynomials in the energy. So the energy is a tridiagonal
matrix, and its product with one of our matrices needs only two more levels.

The wakes need the diagonal of such a product. The main statement is `blockOp_mul_holeEnergy`.
-/

open Real Finset Numerics Jellium.Math Jellium.Kick Jellium.Dipoles
open scoped Shortcuts ComplexConjugate ComplexInnerProductSpace

noncomputable section

namespace Jellium.Sharp.Sea

/-- The energy within the sea, scaled to run from `-1` to `1`. -/
def holeEnergy : Op := seaOp fun k => (2 * ‖k‖ ^ 2 - 1 : ℝ)

/-- A matrix times the energy. -/
def energyMat (a : BlockMatrix) : BlockMatrix := fun m x y =>
  ∑ d ∈ range 3, sea_energy y.1 y.2 d * a m x ⟨y.1, y.2 + d - 1⟩

variable {L l j : ℕ} {m : ℤ} {a : BlockMatrix}

theorem star_holeEnergy : star holeEnergy = holeEnergy := by
  rw [holeEnergy, star_seaOp]; /-> ⊢ (seaOp fun k => (starRingEnd ℂ) ↑(2 * ‖k‖ ^ 2 - 1)) = seaOp fun k => ↑(2 * ‖k‖ ^ 2 - 1) -/ simp only [Complex.conj_ofReal]

theorem norm_holeEnergy_le : ‖holeEnergy‖ ≤ 1 := norm_momOp_le fun k => by
  --> ⊢ ‖inBall 1 (fun k => ↑(2 * ‖k‖ ^ 2 - 1)) k‖ ≤ 1
  rw [inBall]
  --> ⊢ ‖if ‖k‖ < 1 then ↑(2 * ‖k‖ ^ 2 - 1) else 0‖ ≤ 1
  split_ifs
  --> h✝ : ‖k‖ < 1  ⊢ ‖↑(2 * ‖k‖ ^ 2 - 1)‖ ≤ 1
  · rw [Complex.norm_real, norm_eq_abs, abs_le]; /-> ⊢ -1 ≤ 2 * ‖k‖ ^ 2 - 1 ∧ 2 * ‖k‖ ^ 2 - 1 ≤ 1 -/ constructor <;> nlinarith [norm_nonneg k]
  --> h✝ : ¬‖k‖ < 1  ⊢ ‖0‖ ≤ 1
  · simp

theorem inversion_mul_holeEnergy : inversion * holeEnergy = holeEnergy * inversion :=
  ContinuousLinearMap.ext fun v => (isTransported_seaOp _ (by fun_prop) v).symm.trans
    (by simp only [LinearIsometryEquiv.norm_map]; /-> ⊢ (seaOp fun k => ↑(2 * ‖k‖ ^ 2 - 1)) ((transport (LinearIsometryEquiv.neg ℝ).toAffineIsometryEquiv) v) = (holeEnergy * inversion) v -/ rfl)

/-! ### The recurrence -/

theorem jacobi_succ (l j i : ℕ) :
    sea_jacobi l j (i + 1) =
      sea_jacobi l j i * ((i - j) * (2 * (l + j + i : ℕ) + 3) / (i + 1 : ℕ)) := prod_range_succ ..

theorem jacobi_lower (l j i : ℕ) :
    sea_jacobi l j i = sea_jacobi l (j + 1) i *
      ((j + 1 - i) * (2 * (l + j) + 3) / ((j + 1) * (2 * (l + j + i) + 3))) := by
  induction i with
  --> ⊢ sea_jacobi l j 0 = sea_jacobi l (j + 1) 0 * ((↑j + 1 - ↑0) * (2 * (↑l + ↑j) + 3) / ((↑j + 1) * (2 * (↑l + ↑j + ↑0) + 3)))
  | zero => simp [sea_jacobi]; /-> ⊢ 1 = (↑j + 1) * (2 * (↑l + ↑j) + 3) / ((↑j + 1) * (2 * (↑l + ↑j) + 3)) -/ field
  --> ih : sea_jacobi l j i = sea_jacobi l (j + 1) i * ((↑j + 1 - ↑i) * (2 * (↑l + ↑j) + 3) / ((↑j + 1) * (2 * (↑l + ↑j + ↑i) + 3)))
  --> ⊢ sea_jacobi l j (i + 1) = sea_jacobi l (j + 1) (i + 1) * ((↑j + 1 - ↑(i + 1)) * (2 * (↑l + ↑j) + 3) / ((↑j + 1) * (2 * (↑l + ↑j + ↑(i + 1)) + 3)))
  | succ i ih => push_cast [jacobi_succ, ih]; /-> ⊢ sea_jacobi l (j + 1) i * ((↑j + 1 - ↑i) * (2 * (↑l + ↑j) + 3) / ((↑j + 1) * (2 * (↑l + ↑j + ↑i) + 3))) * ((↑i - ↑j) * (2 * (↑l + ↑j + ↑i) + 3) / (↑i + 1)) = sea_jacobi l (j + 1) i * ((↑i - (↑j + 1)) * (2 * (↑l + (↑j + 1) + ↑i) + 3) / (↑i + 1)) * ((↑j + 1 - (↑i + 1)) * (2 * (↑l + ↑j) + 3) / ((↑j + 1) * (2 * (↑l + ↑j + (↑i + 1)) + 3))) -/ field

/-- The recurrence of Jacobi's polynomials, for each coefficient. -/
theorem jacobi_recurrence (l j i : ℕ) :
    ∑ d ∈ range 3,
        sea_energy l j d * (√(4 * (l + 2 * (j + d - 1) : ℕ) + 6) * sea_jacobi l (j + d - 1) i) =
      √(4 * (l + 2 * j : ℕ) + 6) * (sea_jacobi l j i - 4 * i * sea_jacobi l j (i - 1)) := by
  simp only [sum_range_succ, sum_range_zero, sea_energy, sea_energy_link, Nat.reduceEqDiff,
    ite_true, ite_false, Nat.reduceDiv, add_zero, Nat.add_one_sub_one]
  field_simp
  rw [sq_sqrt (by positivity)]
  obtain _ | i := i <;> obtain _ | j := j
  iterate 2 simp [sea_jacobi]; ring
  · cases i <;> simp [sea_jacobi, prod_range_succ']; /-> ⊢ 8 * (2 * ↑l + 1) * (2 * ↑l + 5) * (2 * (↑l + 1) + 1) * (-3 + -(2 * (↑l + 1))) = -((2 * ↑l + 1) * (↑l * 4 + 6) * (2 * ↑l + 5) * (2 * (↑l + 2) + 1) * 4) -/ ring
  · push_cast [jacobi_succ, jacobi_lower l j i, jacobi_lower l (j + 1) i]; field

/-- The three-term recurrence for the profiles of the sea. -/
theorem energy_mul_profile (l j : ℕ) (q : ℝ) :
    (2 * q ^ 2 - 1) * sea_profile 0 l j q =
      ∑ d ∈ range 3, sea_energy l j d * sea_profile 0 l (j + d - 1) q := by
  let x (i : ℕ) := q ^ (l + 1) * ((1 - q ^ 2) / 2) ^ i / i.factorial
  have expand {j N} (h : j < N) :
      sea_profile 0 l j q = ∑ i ∈ range N, √(4 * (l + 2 * j : ℕ) + 6) * sea_jacobi l j i * x i := by
    rw [sea_profile, ite_eq_left rfl, mul_sum]
    --> ⊢ ∑ i ∈ range (j + 1), √(4 * ↑(l + 2 * j) + 6) * q ^ (l + 1) * (sea_jacobi l j i * ((1 - q ^ 2) / 2) ^ i / ↑i.factorial) = …
    refine sum_subset_zero_on_sdiff (range_mono h) (fun i hi => ?_) fun _ _ => by push_cast; /-> x✝ : x✝¹ ∈ range (j + 1)  ⊢ √(4 * (↑l + 2 * ↑j) + 6) * q ^ (l + 1) * (sea_jacobi l j x✝¹ * ((1 - q ^ 2) / 2) ^ x✝¹ / ↑x✝¹.factorial) = √(4 * (↑l + 2 * ↑j) + 6) * sea_jacobi l j x✝¹ * x x✝¹ -/ ring
    --> i : ℕ;  hi : i ∈ range N \ range (j + 1)  ⊢ √(4 * ↑(l + 2 * j) + 6) * sea_jacobi l j i * x i = 0
    rw [sea_jacobi, prod_eq_zero (i := j) (by grind)] <;> simp
  rw [sum_congr rfl fun d hd => by rw [@expand _ (j + 2) (by grind), mul_sum], sum_comm]
  --> ⊢ … = ∑ y ∈ range (j + 2), ∑ x_1 ∈ range 3, sea_energy l j x_1 * (√(4 * ↑(l + 2 * (j + x_1 - 1)) + 6) * sea_jacobi l (j + x_1 - 1) y * x y)
  simp only [← mul_assoc _ _ (x _), ← sum_mul, jacobi_recurrence]
  --> ⊢ … = ∑ x_1 ∈ range (j + 2), √(4 * ↑(l + 2 * j) + 6) * (sea_jacobi l j x_1 - 4 * ↑x_1 * sea_jacobi l j (x_1 - 1)) * x x_1
  simp only [mul_sub, sub_mul _ _ (x _), sum_sub_distrib]
  --> ⊢ … = ∑ x_1 ∈ range (j + 2), √(4 * ↑(l + 2 * j) + 6) * sea_jacobi l j x_1 * x x_1 - ∑ x_1 ∈ range (j + 2), √(4 * ↑(l + 2 * j) + 6) * (4 * ↑x_1 * sea_jacobi l j (x_1 - 1)) * x x_1
  rw [← expand (by omega), eq_sub_iff_add_eq', ← eq_sub_iff_add_eq, ← one_sub_mul,
    expand j.lt_add_one, sum_range_succ', mul_sum]
  --> ⊢ ∑ k ∈ range (j + 1), √(4 * ↑(l + 2 * j) + 6) * (4 * ↑(k + 1) * sea_jacobi l j (k + 1 - 1)) * x (k + 1) + √(4 * ↑(l + 2 * j) + 6) * (4 * ↑0 * sea_jacobi l j (0 - 1)) * x 0 = ∑ i ∈ range (j + 1), (1 - (2 * q ^ 2 - 1)) * (√(4 * ↑(l + 2 * j) + 6) * sea_jacobi l j i * x i)
  simp only [Nat.cast_zero, mul_zero, zero_mul, add_zero]
  --> ⊢ ∑ k ∈ range (j + 1), √(4 * ↑(l + 2 * j) + 6) * (4 * ↑(k + 1) * sea_jacobi l j (k + 1 - 1)) * x (k + 1) = ∑ i ∈ range (j + 1), (1 - (2 * q ^ 2 - 1)) * (√(4 * ↑(l + 2 * j) + 6) * sea_jacobi l j i * x i)
  congr! 1 with i
  --> i : ℕ;  a✝ : i ∈ range (j + 1)
  --> ⊢ √(4 * ↑(l + 2 * j) + 6) * (4 * ↑(i + 1) * sea_jacobi l j (i + 1 - 1)) * x (i + 1) = …
  push_cast [x, Nat.factorial_succ]; /-> ⊢ √(4 * (↑l + 2 * ↑j) + 6) * (4 * (↑i + 1) * sea_jacobi l j i) * (q ^ (l + 1) * ((1 - q ^ 2) / 2) ^ (i + 1) / ((↑i + 1) * ↑i.factorial)) = (1 - (2 * q ^ 2 - 1)) * (√(4 * (↑l + 2 * ↑j) + 6) * sea_jacobi l j i * (q ^ (l + 1) * ((1 - q ^ 2) / 2) ^ i / ↑i.factorial)) -/ field

/-- The energy takes an orbital to itself and to the two neighbouring terms. -/
theorem holeEnergy_basis (hm : m.natAbs ≤ l) :
    holeEnergy (basis 0 l j m) =
      ∑ d ∈ range 3, (sea_energy l j d : ℂ) • basis 0 l (j + d - 1) m := by
  refine ((hasHat_basis hm).sea _).unique (.sum fun _ _ => (hasHat_basis hm).smul _) fun k => ?_
  --> k : Space
  --> ⊢ inBall 1 (fun k => ↑(2 * ‖k‖ ^ 2 - 1) * panelHat 0 l m (sea_profile 0 l j) k) k = ∑ i ∈ range 3, ↑(sea_energy l j i) * panelHat 0 l m (sea_profile 0 l (j + i - 1)) k
  by_cases on : ‖k‖ ∈ panel 0
  --> on : ‖k‖ ∈ panel 0
  · have key := congrArg Complex.ofReal (energy_mul_profile l j ‖k‖)
    --> key : ↑((2 * ‖k‖ ^ 2 - 1) * sea_profile 0 l j ‖k‖) = ↑(∑ d ∈ range 3, sea_energy l j d * sea_profile 0 l (j + d - 1) ‖k‖)
    push_cast [inBall, show ‖k‖ < 1 by simpa using on.2, panelHat, Set.indicator_of_mem on,
      sum_range_succ, sum_range_zero] at key ⊢
    --> key : (2 * ↑‖k‖ ^ 2 - 1) * ↑(sea_profile 0 l j ‖k‖) = 0 + ↑(sea_energy l j 0) * ↑(sea_profile 0 l (j + 0 - 1) ‖k‖) + ↑(sea_energy l j 1) * ↑(sea_profile 0 l j ‖k‖) + ↑(sea_energy l j 2) * ↑(sea_profile 0 l (j + 1) ‖k‖)
    --> ⊢ (long)
    linear_combination (-1) ^ l * (√1.5 / (4 * π)) / ‖k‖ * sphY l m (‖k‖⁻¹ • k) * key
  --> on : ‖k‖ ∉ panel 0
  · simp [inBall, panelHat_eq_zero on]

/-! ### Matrices -/

/-- The identity of Christoffel and Darboux. -/
theorem sum_energy_sub (a : ℕ → ℂ) (A : ℕ → Op) (N : ℕ) :
    ∑ j ∈ range N, ∑ d ∈ range 3,
        (sea_energy l j d : ℂ) • (a j • A (j + d - 1) - a (j + d - 1) • A j) =
      (sea_energy_link l N : ℂ) • (a (N - 1) • A N - a N • A (N - 1)) := by
  induction N with
  --> ⊢ ∑ j ∈ range 0, … = ↑(sea_energy_link l 0) • (a (0 - 1) • A 0 - a 0 • A (0 - 1))
  | zero => simp
  --> ih : ∑ j ∈ range N, ∑ d ∈ range 3, ↑(sea_energy l j d) • (a j • A (j + d - 1) - a (j + d - 1) • A j) = ↑(sea_energy_link l N) • (a (N - 1) • A N - a N • A (N - 1))
  --> ⊢ ∑ j ∈ range (N + 1), … = ↑(sea_energy_link l (N + 1)) • (a (N + 1 - 1) • A (N + 1) - a (N + 1) • A (N + 1 - 1))
  | succ N ih => rw [sum_range_succ, ih]; simp [sum_range_succ, sea_energy]; /-> ⊢ sea_energy_link l N • (a (N - 1) • A N - a N • A (N - 1)) + (sea_energy_link l N • (a N • A (N - 1) - a (N - 1) • A N) + sea_energy_link l (N + 1) • (a N • A (N + 1) - a (N + 1) • A N)) = sea_energy_link l (N + 1) • (a N • A (N + 1) - a (N + 1) • A N) -/ module

/-- **A matrix times the energy**, if its last two levels are empty. -/
theorem blockOp_mul_holeEnergy (empty : ∀ m x y, L ≤ y.1 + 2 * y.2 + 2 → a m x y = 0) :
    blockOp L a * holeEnergy = blockOp L (energyMat a) := by
  simp only [blockOp, sum_mul, smul_mul_assoc, ketBra_mul, star_holeEnergy]
  --> ⊢ ∑ x ∈ Ioo (-↑L) ↑L, ∑ x_1 ∈ rows L x.natAbs, ∑ x_2 ∈ rows L x.natAbs, ↑(a x.natAbs x_1 x_2) • ketBra (labelVec x x_1) (holeEnergy (labelVec x x_2)) = ∑ m ∈ Ioo (-↑L) ↑L, ∑ x ∈ rows L m.natAbs, ∑ y ∈ rows L m.natAbs, ↑(energyMat a m.natAbs x y) • ketBra (labelVec m x) (labelVec m y)
  refine sum_congr rfl fun m _ => sum_congr rfl fun x _ => ?_
  --> m : ℤ;  x✝¹ : m ∈ Ioo (-↑L) ↑L;  x : Label;  x✝ : x ∈ rows L m.natAbs
  --> ⊢ ∑ x_1 ∈ rows L m.natAbs, ↑(a m.natAbs x x_1) • ketBra (labelVec m x) (holeEnergy (labelVec m x_1)) = …
  rw [sum_by_degrees, sum_by_degrees]
  --> ⊢ ∑ l ∈ Ico m.natAbs L, ∑ i ∈ range ((L + 1 - l) / 2), ↑(a m.natAbs x ⟨l, i⟩) • ketBra (labelVec m x) (holeEnergy (labelVec m ⟨l, i⟩)) = ∑ l ∈ Ico m.natAbs L, ∑ i ∈ range ((L + 1 - l) / 2), ↑(energyMat a m.natAbs x ⟨l, i⟩) • ketBra (labelVec m x) (labelVec m ⟨l, i⟩)
  congr! 1 with l hl
  --> l : ℕ;  hl : l ∈ Ico m.natAbs L
  --> ⊢ ∑ i ∈ range ((L + 1 - l) / 2), ↑(a m.natAbs x ⟨l, i⟩) • ketBra (labelVec m x) (holeEnergy (labelVec m ⟨l, i⟩)) = ∑ i ∈ range ((L + 1 - l) / 2), ↑(energyMat a m.natAbs x ⟨l, i⟩) • ketBra (labelVec m x) (labelVec m ⟨l, i⟩)
  have key := sum_energy_sub (l := l) (a m.natAbs x ⟨l, ·⟩)
    (fun j => ketBra (labelVec m x) (labelVec m ⟨l, j⟩)) ((L + 1 - l) / 2)
  rw [empty _ _ _ (by grind), empty _ _ _ (by grind)] at key
  --> key : ∑ j ∈ range ((L + 1 - l) / 2), ∑ d ∈ range 3, ↑(sea_energy l j d) • (↑(a m.natAbs x ⟨l, j⟩) • ketBra (labelVec m x) (labelVec m ⟨l, j + d - 1⟩) - ↑(a m.natAbs x ⟨l, j + d - 1⟩) • ketBra (labelVec m x) (labelVec m ⟨l, j⟩)) = ↑(sea_energy_link l ((L + 1 - l) / 2)) • (↑0 • ketBra (labelVec m x) (labelVec m ⟨l, (L + 1 - l) / 2⟩) - ↑0 • ketBra (labelVec m x) (labelVec m ⟨l, (L + 1 - l) / 2 - 1⟩))
  simpa [labelVec, holeEnergy_basis (mem_Ico.1 hl).1, energyMat, ketBra, smul_sub, sub_eq_zero,
    smul_sum, sum_smul, smul_smul, mul_comm, -Complex.coe_smul] using key

end Jellium.Sharp.Sea

end

end Jellium.Upper.Sharp.Sea.Tridiagonal

section Jellium.Upper.Sharp.Sea.Blocked

/-!
# Diagonals to the first order

To the first order in a field, an electron stays in the sea only if it starts in the lens that two
Fermi balls have in common. So the diagonal is the field itself, with a polynomial factor for each
wave number. This part needs no matrices, and it is the only one that reaches the high levels.

We need the diagonal of `P f P Eᵉ`, where `E` is the energy of the hole, and `e` is 0 or 1. The main
statement is `diagonal_invertedBlock`.
-/

open MeasureTheory Real Finset Metric Numerics Jellium.Sharp.Sea Jellium.Math Jellium.Kick
  Jellium.Dipoles
open scoped Shortcuts RealInnerProductSpace

noncomputable section

namespace Jellium.Sharp.Sea

variable {e t N : ℕ} {q : ℝ}

theorem isPolynomial_blocked (e : ℕ) : IsPolynomial 5 (sea_blocked e) := by
  unfold sea_blocked
  --> ⊢ IsPolynomial 5 fun q => if e = 0 then 1 - sea_structure q else 1 / 5 - 3 / 4 * q + q ^ 2 - 7 / 16 * q ^ 3 + q ^ 5 / 40
  split_ifs
  --> h✝ : e = 0  ⊢ IsPolynomial 5 fun q => 1 - sea_structure q
  · exact ((IsPolynomial.const 1).sub isPolynomial_structure).mono (by simp)
  --> h✝ : ¬e = 0  ⊢ IsPolynomial 5 fun q => 1 / 5 - 3 / 4 * q + q ^ 2 - 7 / 16 * q ^ 3 + q ^ 5 / 40
  · exact ⟨.C (1 / 5) - .C (3 / 4) * .X + .X ^ 2 - .C (7 / 16) * .X ^ 3 + .C 40⁻¹ * .X ^ 5,
      by compute_degree, by simp [div_eq_inv_mul]⟩

/-- A linear function that vanishes at the centre of a lens has no integral over it. -/
theorem integral_lens_eq {G : Space → ℝ} (k a : Space) (F : ℝ → ℝ)
    (eq : ∀ h, G h = F ‖h‖ + (2 * ⟪a, h⟫ + ⟪a, k⟫)) (hF : Continuous F := by fun_prop) :
    ∫ h in ball 0 1 ∩ ball (-k) 1, G h = ∫ h in ball 0 1 ∩ ball (-k) 1, F ‖h‖ := by
  rw [funext eq, integral_add (IntegrableOn.mono_set integrableOn_sea Set.inter_subset_left)
      (IntegrableOn.mono_set integrableOn_sea Set.inter_subset_left),
    add_eq_left, ← CharZero.neg_eq_self_iff, ← integral_neg,
    ← (volume.measurePreserving_sub_left (-k)).setIntegral_preimage_emb
      (MeasurableEquiv.subLeft _).measurableEmbedding]
  --> ⊢ ∫ (x : Space) in (fun t => -k - t) ⁻¹' (ball 0 1 ∩ ball (-k) 1), -(2 * ⟪a, -k - x⟫ + ⟪a, k⟫) = ∫ (a_1 : Space) in ball 0 1 ∩ ball (-k) 1, 2 * ⟪a, a_1⟫ + ⟪a, k⟫
  congr 2 with h
  --> h : Space  ⊢ h ∈ (fun t => -k - t) ⁻¹' (ball 0 1 ∩ ball (-k) 1) ↔ h ∈ ball 0 1 ∩ ball (-k) 1
  · simp [dist_eq_norm, and_comm, norm_sub_rev (-k)]
  --> h : Space  ⊢ -(2 * ⟪a, -k - h⟫ + ⟪a, k⟫) = 2 * ⟪a, h⟫ + ⟪a, k⟫
  · simp [inner_sub_right]; /-> ⊢ -⟪a, k⟫ + -(2 * (-⟪a, k⟫ - ⟪a, h⟫)) = 2 * ⟪a, h⟫ + ⟪a, k⟫ -/ ring

/-- The volume of a lens, and the energy in it. We know those of the sea and of the crescent. -/
theorem integral_lens (he : e < 2) (hq : 0 < q) (ω : Dir) :
    ∫ h : Space in ball 0 1 ∩ ball (-(q • ω.1)) 1, (2 * ‖h‖ ^ 2 - 1) ^ e =
      4 * π / 3 * sea_blocked e (min q 2) := by
  let G (h) := 1 - e + e * q ^ 2 + e * energySum (q • ω) h + 0 * energySum (q • ω) h ^ 2
  have whole := @integral_lens_eq G 0 ((e * q) • ω) (fun r => 1 - 2 * e + e * q ^ 2 + 2 * e * r ^ 2)
    (fun h => by simp [G, energySum, inner_smul_left]; ring) (by fun_prop)
  --> whole : ∫ (h : Space) in ball 0 1 ∩ ball (-0) 1, G h = ∫ (h : Space) in ball 0 1 ∩ ball (-0) 1, 1 - 2 * ↑e + ↑e * q ^ 2 + 2 * ↑e * ‖h‖ ^ 2
  rw [neg_zero, Set.inter_self,
    ← integral_inter_add_sdiff (t := ball (-(q • ω.1)) 1)
      measurableSet_ball (integrableOn_sea (by unfold G energySum; /-> whole : ∫ (h : Space) in ball 0 1, G h = ∫ (h : Space) in ball 0 1, 1 - 2 * ↑e + ↑e * q ^ 2 + 2 * ↑e * ‖h‖ ^ 2  ⊢ Continuous fun h => 1 - ↑e + ↑e * q ^ 2 + ↑e * (2 * ‖h‖ ^ 2 - 1 + 2 * ⟪q • ↑ω, h⟫) + 0 * (2 * ‖h‖ ^ 2 - 1 + 2 * ⟪q • ↑ω, h⟫) ^ 2 -/ fun_prop)),
    ← crescent, Sea.crescent_moments hq,
    integral_lens_eq _ ((e * q) • ω) (fun r => (2 * r ^ 2 - 1) ^ e)
      fun h => by unfold G energySum; interval_cases e <;> simp [ω.norm_smul]; ring] at whole
  --> whole : (∫ (h : Space) in ball 0 1 ∩ ball (-(q • ↑ω)) 1, (2 * ‖h‖ ^ 2 - 1) ^ e) + 4 * π / 3 * ((1 - ↑e + ↑e * q ^ 2 + 0) * (3 / 4 * min q 2 - min q 2 ^ 3 / 16) + ↑e * (3 / 4 * min q 2 - 5 / 16 * min q 2 ^ 3 + 3 / 80 * min q 2 ^ 5) + 0 * (7 / 40 * min q 2 ^ 5 - 27 / 1120 * min q 2 ^ 7 + 4 / 5 * (q ^ 2 - min q 2 ^ 2))) = ∫ (h : Space) in ball 0 1, …
  rw [eq_sub_of_add_eq whole,
    integral_ball_comp_norm zero_le_one fun r => 1 - 2 * e + e * q ^ 2 + 2 * e * r ^ 2]
  --> ⊢ (4 * π * ∫ (r : ℝ) in 0..1, r ^ 2 * (1 - 2 * ↑e + ↑e * q ^ 2 + 2 * ↑e * r ^ 2)) - 4 * π / 3 * ((1 - ↑e + ↑e * q ^ 2 + 0) * (3 / 4 * min q 2 - min q 2 ^ 3 / 16) + ↑e * (3 / 4 * min q 2 - 5 / 16 * min q 2 ^ 3 + 3 / 80 * min q 2 ^ 5) + 0 * (7 / 40 * min q 2 ^ 5 - 27 / 1120 * min q 2 ^ 7 + 4 / 5 * (q ^ 2 - min q 2 ^ 2))) = 4 * π / 3 * sea_blocked e (min q 2)
  simp only [mul_add (_ ^ 2) (_ + _), mul_left_comm (_ ^ 2), ← pow_add]
  --> ⊢ (4 * π * ∫ (r : ℝ) in 0..1, r ^ 2 * (1 - 2 * ↑e + ↑e * q ^ 2) + 2 * ↑e * r ^ (2 + 2)) - … = 4 * π / 3 * sea_blocked e (min q 2)
  interval_cases e <;> rcases min_choice q 2 with eq | eq <;>
    simp [sea_blocked, sea_structure, eq] <;> ring

/-- The diagonal for one partial wave. -/
theorem diagonal_invertedBlock_panelVec (he : e < 2) (s l : ℕ) {p : ℝ → ℝ} (hp : Continuous p) :
    diagonal (invertedBlock (panelVec (1 + 2 * s) l 0 p) * inversion * holeEnergy ^ e) =
      (if s = 0 then (-1) ^ l else 0 : ℂ) • panelVec 1 l 0 fun q => sea_blocked e q * p q := by
  have power (v) : localOp v * holeEnergy ^ e =
      localOp v * seaOp fun h => ((2 * ‖h‖ ^ 2 - 1) ^ e : ℝ) := by
    interval_cases e <;> simp [seaOp_one, localOp_mul_proj, holeEnergy]
  rw [invertedBlock_mul_inversion, mul_assoc, power, inversion_panelVec l.zero_le hp]
  --> ⊢ diagonal (𝐏 * (localOp ((-1) ^ l • panelVec (1 + 2 * s) l 0 p) * seaOp fun h => ↑((2 * ‖h‖ ^ 2 - 1) ^ e))) = …
  refine (Sea.hasHat_lens ((hasHat_panelVec l.zero_le hp).smul _) _).unique
    ((hasHat_panelVec l.zero_le ((isPolynomial_blocked e).continuous.fun_mul hp)).smul _)
    (forall_polar fun q hq ω => ?_)
  --> q : ℝ;  hq : 0 ≤ q;  ω : Dir
  --> ⊢ (3 / (4 * ↑π) * ∫ (h : Space) in ball 0 1 ∩ ball (-(q • ↑ω)) 1, ↑((2 * ‖h‖ ^ 2 - 1) ^ e)) * ((-1) ^ l * panelHat (1 + 2 * s) l 0 p (q • ↑ω)) = (if s = 0 then (-1) ^ l else 0) * panelHat 1 l 0 (fun i => sea_blocked e i * p i) (q • ↑ω)
  obtain rfl | hq := hq.eq_or_lt
  --> hq : 0 ≤ 0
  --> ⊢ (3 / (4 * ↑π) * ∫ (h : Space) in ball 0 1 ∩ ball (-(0 • ↑ω)) 1, ↑((2 * ‖h‖ ^ 2 - 1) ^ e)) * ((-1) ^ l * panelHat (1 + 2 * s) l 0 p (0 • ↑ω)) = (if s = 0 then (-1) ^ l else 0) * panelHat 1 l 0 (fun i => sea_blocked e i * p i) (0 • ↑ω)
  · simp [panelHat]
  --> hq : 0 < q
  rw [integral_complex_ofReal, integral_lens he hq, panelHat_smul hq, panelHat_smul hq]
  --> ⊢ 3 / (4 * ↑π) * ↑(4 * π / 3 * sea_blocked e (min q 2)) * ((-1) ^ l * (↑((-1) ^ l * (√1.5 / (4 * π)) * ((panel (1 + 2 * s)).indicator p q / q)) * sphY l 0 ↑ω)) = (if s = 0 then (-1) ^ l else 0) * (↑((-1) ^ l * (√1.5 / (4 * π)) * ((panel 1).indicator (fun i => sea_blocked e i * p i) q / q)) * sphY l 0 ↑ω)
  rcases le_or_gt 2 q with far | near
  --> far : 2 ≤ q
  · norm_num [far, sea_blocked, sea_structure, show q ∉ panel 1 by grind [panel]]
  --> near : q < 2
  obtain _ | s := s
  --> ⊢ … * ((-1) ^ l * (↑((-1) ^ l * (√1.5 / (4 * π)) * ((panel (1 + 2 * 0)).indicator p q / q)) * sphY l 0 ↑ω)) = (if 0 = 0 then (-1) ^ l else 0) * …
  · simp [near.le, show q ∈ panel 1 by grind [panel]]; /-> ⊢ 3 / (4 * ↑π) * (4 * ↑π / 3 * ↑(sea_blocked e q)) * ((-1) ^ l * ((-1) ^ l * (↑√1.5 / (4 * ↑π)) * (↑(p q) / ↑q) * sphY l 0 ↑ω)) = (-1) ^ l * ((-1) ^ l * (↑√1.5 / (4 * ↑π)) * (↑(sea_blocked e q) * ↑(p q) / ↑q) * sphY l 0 ↑ω) -/ field
  --> ⊢ … * ((-1) ^ l * (↑((-1) ^ l * (√1.5 / (4 * π)) * ((panel (1 + 2 * (s + 1))).indicator p q / q)) * sphY l 0 ↑ω)) = (if s + 1 = 0 then (-1) ^ l else 0) * …
  · simp [show q ∉ panel (1 + 2 * (s + 1)) by simp [panel]; /-> ⊢ 2 * (↑s + 1) < q → 1 + 2 * (↑s + 1) + 1 ≤ q -/ grind [s.cast_nonneg (α := ℝ)]]

/-- **The diagonal of a field's own matrix.** -/
theorem diagonal_invertedBlock (he : e < 2) (ht : sea_is_field t = 1)
    (fits : ∀ l, sea_terms t 0 l ≤ if l < N then sea_most_terms - 5 else 0) :
    diagonal (invertedBlock (tableVec t) * inversion * holeEnergy ^ e) =
      lowField N fun l j =>
        (-1) ^ l * ∑ i ∈ range (sea_terms t 0 l), sea_blocking e j i * sea_coeff t 0 l i := by
  simp only [tableVec, sheet, map_sum, map_smul, sum_mul, smul_mul_assoc, basis, sea_panel,
    sea_is_field_iff.1 ht, Nat.cast_zero, diagonal_invertedBlock_panelVec he _ _ continuous_profile]
  --> ⊢ (∑ x ∈ range (sea_sheets t), ∑ x_1 ∈ range (sea_degrees t), ∑ x_2 ∈ range (sea_terms t x x_1), ↑(sea_coeff t x x_1 x_2) • (if x = 0 then (-1) ^ x_1 else 0) • panelVec 1 x_1 0 fun q => sea_blocked e q * sea_profile (1 + 2 * x) x_1 x_2 q) = …
  rw [sum_eq_single 0 (by simp +contextual) (by simp +contextual [sea_terms]), lowField,
    sum_product]
  --> ⊢ (∑ x ∈ range (sea_degrees t), ∑ x_1 ∈ range (sea_terms t 0 x), ↑(sea_coeff t 0 x x_1) • (if 0 = 0 then (-1) ^ x else 0) • panelVec 1 x 0 fun q => sea_blocked e q * sea_profile (1 + 2 * 0) x x_1 q) = ∑ x ∈ range N, ∑ y ∈ range sea_most_terms, ↑((-1) ^ (x, y).1 * ∑ i ∈ range (sea_terms t 0 (x, y).1), sea_blocking e (x, y).2 i * sea_coeff t 0 (x, y).1 i) • basis 1 (x, y).1 (x, y).2 0
  refine sum_congr_of_eq_on_inter (fun l _ _ => ?_) (fun l _ _ => ?_) fun l _ _ => ?_
  --> l : ℕ;  x✝¹ : l ∈ range (sea_degrees t);  x✝ : l ∉ range N
  --> ⊢ (∑ x ∈ range (sea_terms t 0 l), ↑(sea_coeff t 0 l x) • (if 0 = 0 then (-1) ^ l else 0) • panelVec 1 l 0 fun q => sea_blocked e q * sea_profile (1 + 2 * 0) l x q) = 0
  iterate 2 simp [show sea_terms t 0 l = 0 by grind [fits l, sea_terms]]
  --> l : ℕ;  x✝¹ : l ∈ range (sea_degrees t);  x✝ : l ∈ range N
  --> ⊢ (∑ x ∈ range (sea_terms t 0 l), ↑(sea_coeff t 0 l x) • (if 0 = 0 then (-1) ^ l else 0) • panelVec 1 l 0 fun q => sea_blocked e q * sea_profile (1 + 2 * 0) l x q) = ∑ y ∈ range sea_most_terms, ↑((-1) ^ (l, y).1 * ∑ i ∈ range (sea_terms t 0 (l, y).1), sea_blocking e (l, y).2 i * sea_coeff t 0 (l, y).1 i) • basis 1 (l, y).1 (l, y).2 0
  simp only [mul_sum, Complex.ofReal_sum, sum_smul, profile_eq (c := 1 + 2 * 0) one_ne_zero]
  --> ⊢ (∑ x ∈ range (sea_terms t 0 l), ↑(sea_coeff t 0 l x) • (if True then (-1) ^ l else 0) • panelVec 1 l 0 fun q => sea_blocked e q * zonal x (q - ↑(1 + 2 * 0))) = ∑ x ∈ range sea_most_terms, ∑ i ∈ range (sea_terms t 0 l), ↑((-1) ^ l * (sea_blocking e x i * sea_coeff t 0 l i)) • basis 1 l x 0
  rw [sum_comm]
  --> ⊢ … = ∑ y ∈ range (sea_terms t 0 l), ∑ x ∈ range sea_most_terms, ↑((-1) ^ l * (sea_blocking e x y * sea_coeff t 0 l y)) • basis 1 l x 0
  congr! 1 with i hi
  --> i : ℕ;  hi : i ∈ range (sea_terms t 0 l)
  --> ⊢ (↑(sea_coeff t 0 l i) • (if True then (-1) ^ l else 0) • panelVec 1 l 0 fun q => sea_blocked e q * zonal i (q - ↑(1 + 2 * 0))) = ∑ x ∈ range sea_most_terms, ↑((-1) ^ l * (sea_blocking e x i * sea_coeff t 0 l i)) • basis 1 l x 0
  have poly := (isPolynomial_blocked e).mul
    ((isPolynomial_zonal i).comp (.linear (· - (1 + 2 * 0 : ℕ))))
  --> poly : IsPolynomial (5 + i) fun x => sea_blocked e x * zonal i (x - ↑(1 + 2 * 0))
  have : 5 + i < sea_most_terms := by grind [fits l]
  rw [poly.panelVec_eq this, smul_sum, smul_sum]
  --> ⊢ ∑ x ∈ range sea_most_terms, ↑(sea_coeff t 0 l i) • (if True then (-1) ^ l else 0) • ↑(intervalMean fun x_1 => zonal x x_1 * (sea_blocked e (1 + x_1) * zonal i (1 + x_1 - ↑(1 + 2 * 0)))) • basis 1 l x 0 = …
  congr! 1 with j hj
  --> j : ℕ;  hj : j ∈ range sea_most_terms
  --> ⊢ ↑(sea_coeff t 0 l i) • (if True then (-1) ^ l else 0) • ↑(intervalMean fun x => zonal j x * (sea_blocked e (1 + x) * zonal i (1 + x - ↑(1 + 2 * 0)))) • basis 1 l j 0 = ↑((-1) ^ l * (sea_blocking e j i * sea_coeff t 0 l i)) • basis 1 l j 0
  rw [← (poly.comp (.linear (1 + ·))).sum_test (by grind)]
  --> ⊢ ↑(sea_coeff t 0 l i) • (if True then (-1) ^ l else 0) • ↑(∑ b ∈ range (sea_nodes 1), sea_test j b * (sea_blocked e (1 + sea_node 1 b) * zonal i (1 + sea_node 1 b - ↑(1 + 2 * 0)))) • basis 1 l j 0 = …
  simp [sea_blocking, sea_node_blocked, sea_node_zonal, sea_zonal_eq]
  --> ⊢ sea_coeff t 0 l i • (-1) ^ l • (∑ x ∈ range (sea_nodes 1), ↑(sea_test j x) * (↑(sea_blocked e (1 + sea_node 1 x)) * ↑(zonal i (sea_node 1 x)))) • basis 1 l j 0 = ((-1) ^ l * ((∑ x ∈ range (sea_nodes 1), ↑(sea_test j x) * (↑(sea_blocked e (1 + sea_node 1 x)) * ↑(zonal i (sea_node 1 x)))) * ↑(sea_coeff t 0 l i))) • basis 1 l j 0
  module

end Jellium.Sharp.Sea

end

end Jellium.Upper.Sharp.Sea.Blocked

section Jellium.Upper.Sharp.Sea.Tile

/-!
# Banded matrices in fixed point

Each row of a matrix has a tile of words for each degree near its own. We don't care how the checker
found these words, or where it keeps them. We only need that it reads them in the same way when it
multiplies two rows. Most tiles are tiny, so it skips most of their products, and bounds these by
the inequality of Cauchy and Schwarz.

`twin e t c` is twin number `c` in tile `t` of matrix `e`, and holds the terms `2 c` and `2 c + 1`.
The main statement is `FitsTiles.hsLe_multiplied`.
-/

open Real Finset Numerics Jellium.Math
open scoped Shortcuts

noncomputable section

namespace Jellium.Sharp.Sea

variable (p : ℕ) (twin : ℕ → ℕ → ℕ → ℕ)

/-- Number `j` in the tile of row `x` and degree `k`, in matrix `e` of kick `p`. -/
def inTile (e m : ℕ) (x : Label) (k j : ℕ) : ℝ :=
  word (sea_half (twin e (sea_tile p m x.1 x.2 + k) (j / 2)) j)

/-- The claimed bound on the norm of a tile, in last bits of a word. -/
def tileNorm (e : ℕ) (x : Label) (k : ℕ) : ℕ := sea_tile_norm (sea_norm_row p e x.1 x.2 + k)

/-- All that we need to know about the twins: they have 64 bits, and no tile exceeds the bound on
its norm. -/
structure FitsTiles : Prop where
  small (e t c : ℕ) : twin e t c < 2 ^ 64
  norm (e : ℕ) {m k : ℕ} {x : Label} : m ≤ x.1 → m ≤ k →
    ∑ j ∈ range (sea_words p e x.1 x.2 k), (2 ^ 31 * inTile p twin e m x k j) ^ 2 ≤
      (tileNorm p e x k : ℝ) ^ 2

/-- Matrix `e` of kick `p`, as its tiles give it. -/
def tiled (e : ℕ) : BlockMatrix := fun m x y =>
  if y.2 < sea_words p e x.1 x.2 y.1 then 2 ^ 20 / sea_gain p * inTile p twin e m x y.1 y.2 else 0

/-- The degrees that both row `x` of matrix `e` and row `y` of matrix `f` reach. -/
def commonDegrees (e f m : ℕ) (x y : Label) : Finset ℕ :=
  Ico (max m (max (sea_lowest p x.1 x.2) (sea_lowest p y.1 y.2)))
    (min (sea_beyond p e x.1 x.2) (sea_beyond p f y.1 y.2))

/-- The exact product of the tiles of degree `k` in two rows, in the checker's unit. -/
def tileDot (e f m : ℕ) (x y : Label) (k : ℕ) : ℝ :=
  ∑ j ∈ range (min (sea_words p e x.1 x.2 k) (sea_words p f y.1 y.2 k)),
    2 ^ 51 * (inTile p twin e m x k j * inTile p twin f m y k j)

/-- The checker's value for `tileDot`, without its offset. It is 0 if the two tiles are so small
that the checker skips them. -/
def tilePart (e f m : ℕ) (x y : Label) (k : ℕ) : ℝ :=
  if sea_neglect p < tileNorm p e x k * tileNorm p f y k then
    ∑ c ∈ range (sea_twins p (max e f) k),
      (sea_twin_mul (twin e (sea_tile p m x.1 x.2 + k) c) (twin f (sea_tile p m y.1 y.2 + k) c) -
        2 ^ 52)
  else 0

/-- The checker's product of matrix `e`, a power of the inversion, and the transpose of matrix
`f`. -/
def multiplied (e f flip : ℕ) : BlockMatrix := fun m x y =>
  (sea_scale p)⁻¹ * ∑ k ∈ commonDegrees p e f m x y, (-1) ^ (flip * k) * tilePart p twin e f m x y k

variable {p twin} {e f flip m k l i : ℕ} {x y : Label}

/-! ### Where the entries are -/

theorem sea_twins_le (p e l : ℕ) : 4 * sea_twins p e l ≤ sea_levels p + 1 - l := by
  grind [sea_twins]

theorem sea_words_two : sea_words p 2 l i k = sea_words p 1 l i k := by
  simp [sea_words, sea_beyond, sea_twins, sea_norm_row]

theorem of_lt_beyond (h : k < sea_beyond p e l i) : i < 2 * sea_twins p e l ∧ k < sea_levels p := by
  grind [sea_beyond]

theorem sea_meets_eq (a b : ℕ) :
    sea_meets a b p e f x.1 x.2 y.1 y.2 =
      ∑ k ∈ commonDegrees p e f 0 x y,
        letI bound := tileNorm p e x k * tileNorm p f y k
        if sea_neglect p < bound then b else a * bound := by
  simp only [sea_meets, commonDegrees, sum_Ico_eq_sum_range, tileNorm, add_assoc, Nat.zero_max]
  exact ite_eq_right_iff.2 fun h => by rw [h, sum_range_zero]

theorem commonDegrees_subset : commonDegrees p e f m x y ⊆ commonDegrees p e f 0 x y :=
  Ico_subset_Ico_left (by omega)

theorem multiplied_comm (x y : Label) :
    multiplied p twin e f flip m x y = multiplied p twin f e flip m y x := by
  simp only [multiplied, commonDegrees, tilePart, max_comm, min_comm, Nat.mul_comm,
    sea_twin_mul_comm (twin e ..)]

theorem of_tiled_ne_zero (h : tiled p twin e m x y ≠ 0) :
    y.2 < sea_words p e x.1 x.2 y.1 ∧
    x.2 < 2 * sea_twins p e x.1 ∧ y.2 < 2 * sea_twins p e y.1 := by
  have := (ite_ne_right_iff.1 h).1
  --> this : y.snd < sea_words p e x.fst x.snd y.fst
  grind [sea_words, sea_beyond]

theorem of_multiplied_ne_zero (h : multiplied p twin e f flip m x y ≠ 0) :
    x.2 < 2 * sea_twins p e x.1 ∧ sea_meets 0 1 p e f x.1 x.2 y.1 y.2 ≠ 0 := by
  obtain ⟨k, hk, ne⟩ := exists_ne_zero_of_sum_ne_zero (right_ne_zero_of_mul h)
  --> k : ℕ;  hk : k ∈ commonDegrees p e f m x y;  ne : (-1) ^ (flip * k) * tilePart p twin e f m x y k ≠ 0
  refine ⟨(of_lt_beyond (lt_min_iff.1 (mem_Ico.1 hk).2).1).1, ?_⟩
  --> ⊢ sea_meets 0 1 p e f x.fst x.snd y.fst y.snd ≠ 0
  simpa [sea_meets_eq] using
    ⟨k, commonDegrees_subset hk, (ite_ne_right_iff.1 (right_ne_zero_of_mul ne)).1⟩

grind_pattern of_tiled_ne_zero => tiled p twin e m x y
grind_pattern of_multiplied_ne_zero => multiplied p twin e f flip m x y

/-! ### The error of a product -/

/-- The exact product of two rows, tile by tile. -/
theorem sum_tiled_mul :
    ∑ z ∈ rows (sea_levels p) m, (-1) ^ (flip * z.1) * tiled p twin e m x z * tiled p twin f m y z =
      (sea_scale p)⁻¹ *
        ∑ k ∈ commonDegrees p e f m x y, (-1) ^ (flip * k) * tileDot p twin e f m x y k := by
  simp only [mul_assoc ((-1 : ℝ) ^ _), tiled, ite_zero_mul_ite_zero]
  --> ⊢ (∑ z ∈ rows (sea_levels p) m, (-1) ^ (flip * z.fst) * if z.snd < sea_words p e x.fst x.snd z.fst ∧ z.snd < sea_words p f y.fst y.snd z.fst then 2 ^ 20 / ↑(sea_gain p) * inTile p twin e m x z.fst z.snd * (2 ^ 20 / ↑(sea_gain p) * inTile p twin f m y z.fst z.snd) else 0) = …
  simp only [mul_ite_zero, ← sum_filter, tileDot, mul_sum, sum_sigma']
  refine sum_congr (ext fun z => ?_) fun _ _ => by rw [sea_scale]; ring
  --> z : Label
  --> ⊢ z ∈ {a ∈ rows (sea_levels p) m | a.snd < sea_words p e x.fst x.snd a.fst ∧ a.snd < sea_words p f y.fst y.snd a.fst} ↔ z ∈ (commonDegrees p e f m x y).sigma fun a => range (min (sea_words p e x.fst x.snd a) (sea_words p f y.fst y.snd a))
  have := sea_twins_le p e z.1
  --> this : 4 * sea_twins p e z.fst ≤ sea_levels p + 1 - z.fst
  rw [mem_filter, mem_sigma, commonDegrees]
  --> ⊢ z ∈ rows (sea_levels p) m ∧ z.snd < sea_words p e x.fst x.snd z.fst ∧ z.snd < sea_words p f y.fst y.snd z.fst ↔ z.fst ∈ Ico (max m (max (sea_lowest p x.fst x.snd) (sea_lowest p y.fst y.snd))) (min (sea_beyond p e x.fst x.snd) (sea_beyond p f y.fst y.snd)) ∧ z.snd ∈ range (min (sea_words p e x.fst x.snd z.fst) (sea_words p f y.fst y.snd z.fst))
  grind [sea_words]

/-- If the checker multiplies two tiles, it rounds each term by less than a unit. Otherwise their
product is at most that of their norms. -/
theorem FitsTiles.abs_tilePart_sub_le (h : FitsTiles p twin) (hx : m ≤ x.1) (hy : m ≤ y.1)
    (hk : k ∈ commonDegrees p e f m x y) :
    letI bound := tileNorm p e x k * tileNorm p f y k
    2048 * |tilePart p twin e f m x y k - tileDot p twin e f m x y k| ≤
      (if sea_neglect p < bound then 1024 * (sea_levels p + 1) else bound : ℕ) := by
  simp only [commonDegrees, mem_Ico, max_le_iff, lt_min_iff] at hk
  --> hk : (m ≤ k ∧ sea_lowest p x.fst x.snd ≤ k ∧ sea_lowest p y.fst y.snd ≤ k) ∧ k < sea_beyond p e x.fst x.snd ∧ k < sea_beyond p f y.fst y.snd
  rw [tilePart, tileDot]
  split_ifs with large
  --> large : sea_neglect p < tileNorm p e x k * tileNorm p f y k
  --> ⊢ 2048 * |∑ c ∈ range (sea_twins p (max e f) k), (↑(sea_twin_mul (twin e (sea_tile p m x.fst x.snd + k) c) (twin f (sea_tile p m y.fst y.snd + k) c)) - 2 ^ 52) - ∑ j ∈ range (min (sea_words p e x.fst x.snd k) (sea_words p f y.fst y.snd k)), 2 ^ 51 * (inTile p twin e m x k j * inTile p twin f m y k j)| ≤ ↑(1024 * (sea_levels p + 1))
  · have pos := CanonicallyOrderedAdd.mul_pos.1 (Nat.zero_lt_of_lt large)
    --> pos : 0 < tileNorm p e x k ∧ 0 < tileNorm p f y k
    have words : min (sea_words p e x.1 x.2 k) (sea_words p f y.1 y.2 k) =
        2 * sea_twins p (max e f) k := by
      unfold tileNorm at pos
      --> pos : 0 < sea_tile_norm (sea_norm_row p e x.fst x.snd + k) ∧ 0 < sea_tile_norm (sea_norm_row p f y.fst y.snd + k)
      cases e <;> cases f <;> simp [sea_words, hk, pos, sea_twins]
    rw [words, sum_pairs, ← sum_sub_distrib]
    --> ⊢ 2048 * |∑ x_1 ∈ range (sea_twins p (max e f) k), (↑(sea_twin_mul (twin e (sea_tile p m x.fst x.snd + k) x_1) (twin f (sea_tile p m y.fst y.snd + k) x_1)) - 2 ^ 52 - (2 ^ 51 * (inTile p twin e m x k (2 * x_1) * inTile p twin f m y k (2 * x_1)) + 2 ^ 51 * (inTile p twin e m x k (2 * x_1 + 1) * inTile p twin f m y k (2 * x_1 + 1))))| ≤ ↑(1024 * (sea_levels p + 1))
    grw [abs_sum_le_sum_abs, sum_le_card_nsmul _ _ 2 fun c _ => ?_]
    --> ⊢ 2048 * #(range (sea_twins p (max e f) k)) • 2 ≤ ↑(1024 * (sea_levels p + 1))
    · have := sea_twins_le p (max e f) k
      --> this : 4 * sea_twins p (max e f) k ≤ sea_levels p + 1 - k
      rw [card_range, nsmul_eq_mul]
      --> ⊢ 2048 * (↑(sea_twins p (max e f) k) * 2) ≤ ↑(1024 * (sea_levels p + 1))
      norm_cast
      --> ⊢ 2048 * (sea_twins p (max e f) k * 2) ≤ 1024 * (sea_levels p + 1)
      omega
    --> c : ℕ;  x✝ : c ∈ range (sea_twins p (max e f) k)
    --> ⊢ |↑(sea_twin_mul (twin e (sea_tile p m x.fst x.snd + k) c) (twin f (sea_tile p m y.fst y.snd + k) c)) - 2 ^ 52 - (2 ^ 51 * (inTile p twin e m x k (2 * c) * inTile p twin f m y k (2 * c)) + 2 ^ 51 * (inTile p twin e m x k (2 * c + 1) * inTile p twin f m y k (2 * c + 1)))| ≤ 2
    refine le_of_eq_of_le (congrArg _ ?_) (abs_twin_mul_sub_le
      (h.small e (sea_tile p m x.1 x.2 + k) c) (h.small f (sea_tile p m y.1 y.2 + k) c))
    --> ⊢ … = ↑(sea_twin_mul (twin e (sea_tile p m x.fst x.snd + k) c) (twin f (sea_tile p m y.fst y.snd + k) c)) - 2 ^ 51 * (2 + ∑ j ∈ range 2, word (sea_half (twin e (sea_tile p m x.fst x.snd + k) c) j) * word (sea_half (twin f (sea_tile p m y.fst y.snd + k) c) j))
    simp [sum_range_succ, inTile, sea_half, Nat.mul_add_div]
    ring
  -- A neglected product is bounded by Cauchy–Schwarz.
  --> large : ¬sea_neglect p < tileNorm p e x k * tileNorm p f y k
  --> ⊢ 2048 * |0 - ∑ j ∈ range (min (sea_words p e x.fst x.snd k) (sea_words p f y.fst y.snd k)), 2 ^ 51 * (inTile p twin e m x k j * inTile p twin f m y k j)| ≤ ↑(tileNorm p e x k * tileNorm p f y k)
  · refine le_of_sq_le_sq ?_ (Nat.cast_nonneg _)
    --> ⊢ (2048 * …) ^ 2 ≤ … ^ 2
    rw [zero_sub, abs_neg, mul_pow, sq_abs, ← mul_pow, mul_sum, Nat.cast_mul, mul_pow]
    --> ⊢ (∑ i ∈ …, 2048 * (2 ^ 51 * (inTile p twin e m x k i * inTile p twin f m y k i))) ^ 2 ≤ ↑(tileNorm p e x k) ^ 2 * ↑(tileNorm p f y k) ^ 2
    grw [← h.norm e hx hk.1.1, ← h.norm f hy hk.1.1]
    --> ⊢ … ≤ (∑ j ∈ range (sea_words p e x.fst x.snd k), (2 ^ 31 * inTile p twin e m x k j) ^ 2) * ∑ j ∈ range (sea_words p f y.fst y.snd k), (2 ^ 31 * inTile p twin f m y k j) ^ 2
    refine (sum_sq_le_sum_mul_sum_of_sq_le_mul _ (fun _ _ => sq_nonneg _) (fun _ _ => sq_nonneg _)
      fun _ _ => ?_).trans
      (mul_le_mul (sum_le_sum_of_subset_of_nonneg (by simp) fun _ _ _ => sq_nonneg _)
        (sum_le_sum_of_subset_of_nonneg (by simp) fun _ _ _ => sq_nonneg _) ?_ ?_)
    --> x✝ : x✝¹ ∈ range (min (sea_words p e x.fst x.snd k) (sea_words p f y.fst y.snd k))
    --> ⊢ (2048 * (2 ^ 51 * (inTile p twin e m x k x✝¹ * inTile p twin f m y k x✝¹))) ^ 2 ≤ (2 ^ 31 * inTile p twin e m x k x✝¹) ^ 2 * (2 ^ 31 * inTile p twin f m y k x✝¹) ^ 2
    exacts [by linarith, by positivity, by positivity]

/-- The error of the product of two rows. -/
theorem FitsTiles.abs_multiplied_sub_le (h : FitsTiles p twin) (hx : m ≤ x.1) (hy : m ≤ y.1) :
    |multiplied p twin e f flip m x y - ∑ z ∈ rows (sea_levels p) m,
        (-1) ^ (flip * z.1) * tiled p twin e m x z * tiled p twin f m y z| ≤
      sea_meets 1 (1024 * (sea_levels p + 1)) p e f x.1 x.2 y.1 y.2 / (2048 * sea_scale p) := by
  have pos : 0 ≤ sea_scale p := by unfold sea_scale; /-> ⊢ 0 ≤ 2048 * ↑(sea_gain p) ^ 2 -/ positivity
  rw [sum_tiled_mul, multiplied, ← mul_sub, ← sum_sub_distrib, inv_mul_eq_div, abs_div,
    abs_of_nonneg pos, ← div_div, sea_meets_eq]
  --> ⊢ |∑ x_1 ∈ commonDegrees p e f m x y, ((-1) ^ (flip * x_1) * tilePart p twin e f m x y x_1 - (-1) ^ (flip * x_1) * tileDot p twin e f m x y x_1)| / sea_scale p ≤ ↑(∑ k ∈ commonDegrees p e f 0 x y, if sea_neglect p < tileNorm p e x k * tileNorm p f y k then 1024 * (sea_levels p + 1) else 1 * (tileNorm p e x k * tileNorm p f y k)) / 2048 / sea_scale p
  grw [← commonDegrees_subset (m := m), abs_sum_le_sum_abs, Nat.cast_sum, sum_div _ _ 2048]
  --> ⊢ (∑ i ∈ commonDegrees p e f m x y, |(-1) ^ (flip * i) * tilePart p twin e f m x y i - (-1) ^ (flip * i) * tileDot p twin e f m x y i|) / sea_scale p ≤ (∑ i ∈ commonDegrees p e f m x y, ↑(if sea_neglect p < tileNorm p e x i * tileNorm p f y i then 1024 * (sea_levels p + 1) else 1 * (tileNorm p e x i * tileNorm p f y i)) / 2048) / sea_scale p
  gcongr with k hk
  --> k : ℕ;  hk : k ∈ commonDegrees p e f m x y
  --> ⊢ |(-1) ^ (flip * k) * tilePart p twin e f m x y k - (-1) ^ (flip * k) * tileDot p twin e f m x y k| ≤ ↑(if sea_neglect p < tileNorm p e x k * tileNorm p f y k then 1024 * (sea_levels p + 1) else 1 * (tileNorm p e x k * tileNorm p f y k)) / 2048
  simpa [← mul_sub, le_div_iff₀'] using h.abs_tilePart_sub_le hx hy hk

/-- The checker adds up the squared errors of all products of two rows. Its last two matrices have
the same shape. -/
theorem sum_sq_meets (p e f : ℕ) :
    letI L := sea_levels p
    ∑ x ∈ labels L, ∑ y ∈ labels L,
        (2 * min x.1 y.1 + 1 : ℕ) * (sea_meets 1 (1024 * (L + 1)) p e f x.1 x.2 y.1 y.2 : ℝ) ^ 2 =
      ∑ l ∈ range L, sea_skipped p (min e 1) (min f 1) l := by
  have same : sea_skipped p (min e 1) (min f 1) = sea_skipped p e f := by
    ext; /-> ⊢ sea_skipped p (min e 1) (min f 1) x✝ = sea_skipped p e f x✝ -/ simp [sea_skipped, sea_meets, sea_beyond, sea_twins, sea_norm_row]
  rw [same]
  --> ⊢ … = ∑ l ∈ range (sea_levels p), sea_skipped p e f l
  simp only [sea_skipped, labels, sum_sigma, mul_sum]
  refine sum_congr rfl fun l _ => sum_comm.trans (sum_congr rfl fun k _ => ?_)
  --> l : ℕ;  x✝¹ : l ∈ range (sea_levels p);  k : ℕ;  x✝ : k ∈ range (sea_levels p)
  --> ⊢ ∑ x ∈ range ((sea_levels p + 1 - l) / 2), ∑ x_1 ∈ range ((sea_levels p + 1 - k) / 2), ↑(2 * min l k + 1) * ↑(sea_meets 1 (1024 * (sea_levels p + 1)) p e f l x k x_1) ^ 2 = ∑ x ∈ range (2 * sea_twins p e l), ∑ i ∈ range (2 * sea_twins p f k), ↑(2 * min l k + 1) * ↑(sea_meets 1 (1024 * (sea_levels p + 1)) p e f l x k i) ^ 2
  have := sea_twins_le p e l
  --> this : 4 * sea_twins p e l ≤ sea_levels p + 1 - l
  have := sea_twins_le p f k
  --> this : 4 * sea_twins p f k ≤ sea_levels p + 1 - k
  simp only [← sum_product']
  --> ⊢ ∑ x ∈ range ((sea_levels p + 1 - l) / 2) ×ˢ range ((sea_levels p + 1 - k) / 2), ↑(2 * min l k + 1) * ↑(sea_meets 1 (1024 * (sea_levels p + 1)) p e f l x.1 k x.2) ^ 2 = ∑ x ∈ range (2 * sea_twins p e l) ×ˢ range (2 * sea_twins p f k), ↑(2 * min l k + 1) * ↑(sea_meets 1 (1024 * (sea_levels p + 1)) p e f l x.1 k x.2) ^ 2
  refine (sum_subset (by grind) fun z _ out => ?_).symm
  --> z : ℕ × ℕ;  x✝ : z ∈ range ((sea_levels p + 1 - l) / 2) ×ˢ range ((sea_levels p + 1 - k) / 2)
  --> out : z ∉ range (2 * sea_twins p e l) ×ˢ range (2 * sea_twins p f k)
  --> ⊢ ↑(2 * min l k + 1) * ↑(sea_meets 1 (1024 * (sea_levels p + 1)) p e f l z.1 k z.2) ^ 2 = 0
  have : min (sea_beyond p e l z.1) (sea_beyond p f k z.2) = 0 := by grind [sea_beyond]
  simp [sea_meets, this]

/-- **The checker's product** is nearly exact. -/
theorem FitsTiles.hsLe_multiplied (h : FitsTiles p twin) (e f flip : ℕ) :
    letI L := sea_levels p
    HSLe (blockOp L (multiplied p twin e f flip) -
        blockOp L (tiled p twin e) * inversion ^ flip * star (blockOp L (tiled p twin f)))
      (sea_rounding p) := by
  have signs (L a) : blockOp L a * inversion ^ flip =
      blockOp L fun m x y => (-1) ^ (flip * y.1) * a m x y := by
    induction flip with
    --> ⊢ blockOp L a * inversion ^ 0 = blockOp L fun m x y => (-1) ^ (0 * y.fst) * a m x y
    | zero => simp
    --> n : ℕ;  ih : blockOp L a * inversion ^ n = blockOp L fun m x y => (-1) ^ (n * y.fst) * a m x y
    --> ⊢ blockOp L a * inversion ^ (n + 1) = blockOp L fun m x y => (-1) ^ ((n + 1) * y.fst) * a m x y
    | succ n ih => rw [pow_succ, ← mul_assoc, ih, blockOp_mul_inversion]; congr! 4; /-> x✝¹ x✝ : Label  ⊢ (-1) ^ x✝.fst * ((-1) ^ (n * x✝.fst) * a x✝² x✝¹ x✝) = (-1) ^ ((n + 1) * x✝.fst) * a x✝² x✝¹ x✝ -/ ring
  have pos : 0 ≤ 2048 * sea_scale p := by unfold sea_scale; /-> ⊢ 0 ≤ 2048 * (2048 * ↑(sea_gain p) ^ 2) -/ positivity
  rw [signs, star_blockOp, blockOp_mul, blockOp_sub]
  --> ⊢ HSLe (blockOp (sea_levels p) fun m x y => multiplied p twin e f flip m x y - ∑ z ∈ rows (sea_levels p) m, (-1) ^ (flip * z.fst) * tiled p twin e m x z * tiled p twin f m y z) (sea_rounding p)
  refine (hsLe_blockOp fun _ _ _ => h.abs_multiplied_sub_le).mono ?_
  --> ⊢ √(∑ x ∈ labels (sea_levels p), ∑ y ∈ labels (sea_levels p), ↑(2 * min x.fst y.fst + 1) * (↑(sea_meets 1 (1024 * (sea_levels p + 1)) p e f x.fst x.snd y.fst y.snd) / (2048 * sea_scale p)) ^ 2) ≤ sea_rounding p
  simp only [div_pow, mul_div, ← sum_div]
  --> ⊢ √((∑ i ∈ labels (sea_levels p), ∑ i_1 ∈ labels (sea_levels p), ↑(2 * min i.fst i_1.fst + 1) * ↑(sea_meets 1 (1024 * (sea_levels p + 1)) p e f i.fst i.snd i_1.fst i_1.snd) ^ 2) / (2048 * sea_scale p) ^ 2) ≤ sea_rounding p
  rw [sum_sq_meets, sqrt_div' _ (sq_nonneg _), sqrt_sq pos, sea_rounding, ← sum_product']
  --> ⊢ √(∑ l ∈ range (sea_levels p), sea_skipped p (min e 1) (min f 1) l) / (2048 * sea_scale p) ≤ √(∑ x ∈ range 2 ×ˢ range 2, ∑ l ∈ range (sea_levels p), sea_skipped p x.1 x.2 l) / (2048 * sea_scale p)
  gcongr √?_ / _
  --> ⊢ ∑ l ∈ range (sea_levels p), sea_skipped p (min e 1) (min f 1) l ≤ ∑ x ∈ range 2 ×ˢ range 2, …
  exact single_le_sum (f := fun z : ℕ × ℕ => ∑ l ∈ _, sea_skipped p z.1 z.2 l)
    (a := (min e 1, min f 1)) (fun _ _ => by unfold sea_skipped; positivity) (by simp)

end Jellium.Sharp.Sea

end

end Jellium.Upper.Sharp.Sea.Tile

section Jellium.Upper.Sharp.Indices

/-!
# Names for the indices of the checker's tables

The numerics keep related things in one table, and tell them apart by a small number. This file is
the legend for those numbers, and can be skipped until one of them occurs. Each name is only a
notation for a numeral, so goals show that numeral, and `omega` and `simp` can compute with it.
-/

namespace Jellium.Sharp

/-!
### The tables of a kick

These are the roles in `sea_kick_table`. The kick is the product of an inner factor `u` and a weak
outer one `v`.
-/

/-- The table of `u - 1`. -/
scoped notation "tabInnerKick" => 0

/-- The table of `(u - 1)²`. -/
scoped notation "tabInnerSquare" => 1

/-- The table of the diagonal of `T[u]⁻¹ - 1`. -/
scoped notation "tabInverse" => 2

/-- The table of the diagonal of the amplitude `Z[u]`. -/
scoped notation "tabDensity" => 4

/-- The table of the local field of `u`. -/
scoped notation "tabInnerField" => 5

/-- The table of `v - 1`. -/
scoped notation "tabOuterKick" => 6

/-- The table of `u |v - 1|²`. -/
scoped notation "tabInnerLink" => 9

/-- The table of `u v |v - 1|²`. -/
scoped notation "tabWholeLink" => 10

/-- The table of `u v - 1`. -/
scoped notation "tabWholeKick" => 11

/-- The table of the local field of `u v`. -/
scoped notation "tabWholeField" => 12

/-!
### The tables of the holes

These are the roles in `sea_hole_table`. The dressed holes at the ends of a dipole are `A ± i B`,
and `u` is its kick in its own sea.
-/

/-- The table of `A`. -/
scoped notation "tabHoleA" => 0

/-- The table of `B`. -/
scoped notation "tabHoleB" => 1

/-- The table of `u A`. -/
scoped notation "tabKickedA" => 2

/-- The table of `u B`. -/
scoped notation "tabKickedB" => 3

/-- The table of the product `A² + B²` of the two holes. -/
scoped notation "tabHoleProduct" => 4

/-- The table of `u (A² + B²)`. -/
scoped notation "tabKickedProduct" => 5

/-- The table that combines the densities of the two holes. -/
scoped notation "tabHoleDensities" => 6

/-!
### The fifteen overlaps at a node

A name for several overlaps stands for the first of them. See `LeadingOrder/Node.lean`.
-/

/-- The blurred Coulomb energy. -/
scoped notation "overlapEnergy" => 0

/-- The direct entries of the first dipole, for the two relative spins. -/
scoped notation "overlapDirectA" => 1

/-- The direct entries of the second dipole. -/
scoped notation "overlapDirectB" => 3

/-- The overlap `x`, where the exchange entries are about `x ± i y`. -/
scoped notation "overlapEven" => 5

/-- The overlap `y` in those entries. -/
scoped notation "overlapOdd" => 6

/-- The shared pairs, for the four pairs of kicks. -/
scoped notation "overlapPairs" => 7

/-- The echoes of the first dipole's holes. -/
scoped notation "overlapEchoA" => 13

/-!
### The fourteen terms that the overlaps miss

Again a name for several stands for the first. See `ShellDipole.missed`.
-/

/-- The two direct entries of the second dipole. Those of the first come before them. -/
scoped notation "termDirectB" => 2

/-- The exchange entry from the ket of the first dipole to the bra of the second. -/
scoped notation "termExchangeAB" => 4

/-- The exchange entry from the ket of the second dipole to the bra of the first. -/
scoped notation "termExchangeBA" => 5

/-- The four joint determinants. -/
scoped notation "termDeterminants" => 6

/-- The four shared pairs. -/
scoped notation "termPairs" => 10

/-!
### The roles of a list

The first six make a function from each mode of a dipole, and the others give a single function.
-/

/-- The hole `Z† χ` of a mode `χ`. -/
scoped notation "roleHole" => 0

/-- The mode itself. -/
scoped notation "roleMode" => 1

/-- What the inverse kick adds to the mode. -/
scoped notation "roleKickedMode" => 2

/-- What the inverse kick adds to the mode's hole, within the sea. -/
scoped notation "roleKickedHole" => 3

/-- The mode's echo, as in `receiver`. -/
scoped notation "roleEcho" => 4

/-- The mode's feed, as in `receiver`. -/
scoped notation "roleFeed" => 5

/-- The dipole's kick, less 1. -/
scoped notation "roleKick" => 6

/-- The conjugate of the dipole's upper hole. -/
scoped notation "roleUpperHole" => 7

/-- The dipole's lower hole, times its kick. -/
scoped notation "roleLowerHole" => 8

/-!
### The rows of a call

A row holds some coordinates of a vector. We name it after its hole, and after the dipole in whose
modes it is. `HigherOrder/Entry.lean` has the exact vectors.
-/

/-- The wave that is scattered from the nearer hole, in the host's modes. -/
scoped notation "rowNearHost" => 0

/-- The wave that is scattered from the nearer hole, in the guest's modes. -/
scoped notation "rowNearGuest" => 1

/-- The wave that is scattered from the farther hole, in the host's modes. -/
scoped notation "rowFarHost" => 2

/-- The wave that is scattered from the farther hole, in the guest's modes. -/
scoped notation "rowFarGuest" => 3

/-- The row `rowNearGuest`, relayed to the host's modes. -/
scoped notation "relayNearHost" => 4

/-- The row `rowFarHost`, relayed to the guest's modes. -/
scoped notation "relayFarGuest" => 5

/-- The row `rowFarGuest`, relayed to the host's modes. -/
scoped notation "relayFarHost" => 6

/-- The row `rowNearHost`, relayed to the guest's modes. -/
scoped notation "relayNearGuest" => 7

/-- The incoming wave of the nearer hole. -/
scoped notation "incomingNear" => 8

/-!
### The shelves

A shelf holds items of different sizes, one after another. See `HigherOrder/Shelf.lean`.
-/

/-- The nodes of each comb. -/
scoped notation "shelfNodes" => 0

/-- The profiles of each comb. -/
scoped notation "shelfProfiles" => 1

/-- The values on each mesh. -/
scoped notation "shelfMeshes" => 3

/-- The lines of each plate. -/
scoped notation "shelfLines" => 4

/-- The products of each plate. -/
scoped notation "shelfProducts" => 5

/-- The rings of each plate. -/
scoped notation "shelfRings" => 6

/-- The cells of each plate. -/
scoped notation "shelfCells" => 7

/-- The sources of each fit. -/
scoped notation "shelfSources" => 8

/-- The spots of each tile. -/
scoped notation "shelfSpots" => 9

/-- The lookups of each tile. -/
scoped notation "shelfLookups" => 10

/-- The modes of each tile. -/
scoped notation "shelfModes" => 11

/-- The tiles of each row. -/
scoped notation "shelfTiles" => 12

/-- The rows of each recipe. -/
scoped notation "shelfRows" => 13

/-- The phasors of each tile. -/
scoped notation "shelfPhasors" => 14

end Jellium.Sharp

end Jellium.Upper.Sharp.Indices

section Jellium.Upper.Sharp.Sea.Computed

/-!
# What the checker confirms about the matrices of a kick

Here we only translate its sums into traces and diagonals of operators. The next files explain why
these solve the kick.

Let `S` be the inversion and `U = S T`. The matrices `A 0`, `A 1` and `A 2` are guesses for
`K = U - S`, `D = 1 - U²` and `W = 1 / U - U`. `HSLe A a` says that the Hilbert-Schmidt norm of `A`
is at most `a`. The main statement is `MatrixChecks.computed`.
-/

open Real Finset Numerics Jellium.Math Jellium.Kick
open scoped Shortcuts ComplexConjugate

noncomputable section

namespace Jellium.Sharp.Sea

/-- What the checker confirms about polynomials and matrices. -/
structure MatrixChecks : Prop where
  lens : LensChecks
  matrices : sea_matrices_hold_below sea_kicks = 1

/-- One of the traces of kick `p` is the inner product of `A` and `B`. -/
structure IsTrace (p which : ℕ) (A B : Op) : Prop where
  isHS : IsHS A
  le : ‖hsInner A B - sea_trace p which‖ ≤ sea_trace_error p which

/-- The checker has the three matrices `A` for kick `p`, and their products `P`. The matrix `F` is
that of the square of its field. -/
structure Computed (p : ℕ) (A : ℕ → Op) (P : ℕ → ℕ → ℕ → Op) (F : Op) : Prop where
  /-- `P e f flip` is a product of two matrices, up to rounding. -/
  product (e f flip : ℕ) : HSLe (P e f flip - A e * inversion ^ flip * star (A f)) (sea_rounding p)
  /-- The error of `K`. -/
  kick {v} : Near (sea_kick_table p tabInnerKick) v → HSLe (invertedBlock v - A 0) (sea_leak p 0)
  field {v} : Near (sea_kick_table p tabInnerSquare) v → HSLe (invertedBlock v - F) (sea_leak p 1)
  /-- A term in the overlap of the amplitude with its mirror image. -/
  twist : IsTrace p 2 (P 0 0 1 + P 0 2 1 + P 2 0 1 + P 2 2 1) F
  /-- The residual of `D = 1 - U U†`. -/
  defect : letI R := A 1 + A 0 * inversion + inversion * star (A 0) + P 0 0 0; IsTrace p 3 R R
  /-- The residual of `W U† = D`. -/
  residual : letI R := A 2 * inversion + P 2 0 0 - A 1; IsTrace p 4 R R
  /-- Another term in the overlap of the amplitude with its mirror image. -/
  mirrored : IsTrace p 5 (inversion * (A 0 + A 2 + A 0) * inversion) (A 2)
  correction : IsTrace p 6 (A 2) (A 2)
  /-- This and the next two are the powers of `D` in the series for the determinant. -/
  square : IsTrace p 7 (A 1) (A 1)
  fourth : IsTrace p 8 (P 1 1 0) (P 1 1 0)
  cube : IsTrace p 9 (P 1 1 0) (A 1)
  /-- The diagonals of `1 / T - 1`, without and with the energy, are close to their tables. -/
  diagonals : ∀ e < sea_diagonals p,
    ‖diagonal ((invertedBlock (tableVec (sea_kick_table p tabInnerKick)) + A 2) * inversion *
        holeEnergy ^ e) -
      tableVec (sea_kick_table p (2 + e))‖ ≤ sea_misfit p

variable {L H N p e which : ℕ} {a b : BlockMatrix} {A : Op} {twin : ℕ → ℕ → ℕ → ℕ}

theorem re_bounds {z : ℂ} {a e : ℝ} (h : ‖z - a‖ ≤ e) : a - e ≤ z.re ∧ z.re ≤ a + e := by
  have : |z.re - a| ≤ e := (z - a).abs_re_le_norm.trans h
  grind

theorem IsTrace.hsLe (h : IsTrace p which A A) : HSLe A (sea_trace_root p which) :=
  h.isHS.hsLe_sqrt (re_bounds (h.isHS.hsInner_self ▸ h.le)).2

theorem sea_sign_eq (n : ℕ) (x : ℝ) : sea_sign n x = (-1) ^ n * x := by
  simp [sea_sign, neg_one_pow_eq_ite, Nat.even_iff]

/-- The checker tests the norms of all tiles that aren't empty. -/
theorem FitsTiles.of_tests (small : ∀ e t c, twin e t c < 2 ^ 64)
    (last : ∀ e, twin (min e 2) = twin e)
    (tests : ∀ l < sea_levels p, ∀ e < 3, ∀ k < sea_levels p, ∀ i < 2 * sea_twins p e l,
      sea_words p e l i k = 0 ∨
      ∀ m < min l k + 1, ∑ j ∈ range (sea_words p e l i k),
          sea_apart (sea_half (twin e (sea_tile p m l i + k) (j / 2)) j) 0x80000000 ^ 2 ≤
        tileNorm p e ⟨l, i⟩ k ^ 2) : FitsTiles p twin := by
  refine ⟨small, fun e m k ⟨l, i⟩ hl hk => ?_⟩
  --> e m k : ℕ;  x✝ : Label;  hk : m ≤ k;  l i : ℕ;  hl : m ≤ ⟨l, i⟩.fst
  --> ⊢ ∑ j ∈ range (sea_words p e ⟨l, i⟩.fst ⟨l, i⟩.snd k), (2 ^ 31 * inTile p twin e m ⟨l, i⟩ k j) ^ 2 ≤ ↑(tileNorm p e ⟨l, i⟩ k) ^ 2
  wlog he : e < 3 generalizing e
  --> this : ∀ e < 3, ∑ j ∈ range (sea_words p e ⟨l, i⟩.fst ⟨l, i⟩.snd k), (2 ^ 31 * inTile p twin e m ⟨l, i⟩ k j) ^ 2 ≤ ↑(tileNorm p e ⟨l, i⟩ k) ^ 2
  --> he : ¬e < 3
  · simpa [inTile, last, tileNorm, sea_words, sea_beyond, sea_twins, sea_norm_row] using
      this (min e 2) (by omega)
  --> he : e < 3
  by_cases empty : sea_words p e l i k = 0
  --> empty : sea_words p e l i k = 0
  · simp [empty]
  --> empty : ¬sea_words p e l i k = 0
  obtain ⟨hi, lt⟩ := of_lt_beyond (ite_ne_right_iff.1 empty).1.1
  --> hi : i < 2 * sea_twins p e l;  lt : k < sea_levels p
  have := sea_twins_le p e l
  --> this : 4 * sea_twins p e l ≤ sea_levels p + 1 - l
  have key := (tests l (by omega) e he k lt i hi).resolve_left empty m (by grind)
  --> key : ∑ j ∈ range (sea_words p e l i k), sea_apart (sea_half (twin e (sea_tile p m l i + k) (j / 2)) j) 2147483648 ^ 2 ≤ tileNorm p e ⟨l, i⟩ k ^ 2
  rify [sea_apart, cast_tsub] at key
  --> key : ∑ x ∈ range (sea_words p e l i k), (max (↑(sea_half (twin e (sea_tile p m l i + k) (x / 2)) x) - 2147483648) 0 + max (2147483648 - ↑(sea_half (twin e (sea_tile p m l i + k) (x / 2)) x)) 0) ^ 2 ≤ ↑(tileNorm p e ⟨l, i⟩ k) ^ 2
  exact le_of_eq_of_le (sum_congr rfl fun j _ => by clear * -; grind [inTile, word]) key

/-- The first two traces give the errors of the matrices of two fields. -/
theorem LensChecks.hsLe_leak (h : LensChecks) (hL : L ≤ sea_most_levels)
    (field : sea_is_field (sea_kick_table p e) = 1)
    (fits : ∀ l, sea_terms (sea_kick_table p e) 0 l ≤ if l < 2 * H then N else 0)
    (trace : IsTrace p e
      (blockOp L fun m x y => b m x y - 2 * elements (sea_kick_table p e) H m x y) (blockOp L b))
    {v : Orbital} (near : Near (sea_kick_table p e) v) :
    HSLe (invertedBlock v - blockOp L b) (sea_leak p e) := by
  have hs := (hsLe_invertedBlock (norm_tableVec (sea_kick_table p e)).le).isHS
  --> hs : IsHS (invertedBlock (tableVec (sea_kick_table p e)))
  refine ((hsLe_invertedBlock near).sub (((@isHS_blockOp L b).sub hs).hsLe_sqrt ?_)).congr (by simp)
  --> ⊢ hsNorm (blockOp L b - invertedBlock (tableVec (sea_kick_table p e))) ^ 2 ≤ sea_kick_form p 0 0 e e - sea_kick_form p 1 0 e e + (sea_trace p e + sea_trace_error p e)
  rw [(h.hasEntries (H := H) hL field (by grind)).hsNorm_sub_sq hs]
  --> ⊢ (hsNorm (invertedBlock (tableVec (sea_kick_table p e))) ^ 2 + overCells L fun m x y => (b m x y - 2 * elements (sea_kick_table p e) H m x y) * b m x y) ≤ …
  refine add_le_add (Complex.ofReal_injective ?_).le (re_bounds (hsInner_blockOp ▸ trace.le)).2
  --> ⊢ ↑(… ^ 2) = ↑(sea_kick_form p 0 0 e e - sea_kick_form p 1 0 e e)
  rw [← hs.hsInner_self, hsInner_invertedBlock, Complex.ofReal_sub]
  --> ⊢ inner ℂ (tableVec (sea_kick_table p e)) (tableVec (sea_kick_table p e)) - inner ℂ (tableVec (sea_kick_table p e)) (structureOp (tableVec (sea_kick_table p e))) = ↑(sea_kick_form p 0 0 e e) - ↑(sea_kick_form p 1 0 e e)
  exact congr($(inner_fields field field 0 0) - $(inner_fields field field 1 0))

/-- The last matrix has few levels, also with the energy. -/
theorem tiled_mul_holeEnergy (he : e < 2) :
    blockOp (sea_levels p) (tiled p twin 2) * inversion * holeEnergy ^ e =
      blockOp (sea_top p) (energyMat^[e] (tiled p twin 2)) * inversion := by
  rw [blockOp_eq_blockOp (L' := sea_top p) (by grind [sea_twins])]
  --> ⊢ blockOp (sea_top p) (tiled p twin 2) * inversion * holeEnergy ^ e = …
  interval_cases e
  --> he : 0 < 2  ⊢ … * holeEnergy ^ 0 = blockOp (sea_top p) (energyMat^[0] (tiled p twin 2)) * inversion
  · simp
  --> he : 1 < 2  ⊢ … * holeEnergy ^ 1 = blockOp (sea_top p) (energyMat^[1] (tiled p twin 2)) * inversion
  rw [pow_one, mul_assoc, inversion_mul_holeEnergy, ← mul_assoc,
    blockOp_mul_holeEnergy (by grind [sea_twins]), Function.iterate_one]

theorem columnWave_energyMat (he : e < 2) (h n k j : ℕ) :
    columnWave (energyMat^[e] a) h n ⟨k, j⟩ =
      if e = 0 then columnWave a h n ⟨k, j⟩ else
        ∑ d ∈ range 3, sea_energy k j d * columnWave a h n ⟨k, j + d - 1⟩ := by
  interval_cases e
  --> he : 0 < 2  ⊢ columnWave (energyMat^[0] a) h n ⟨k, j⟩ = if 0 = 0 then columnWave a h n ⟨k, j⟩ else …
  · rfl
  --> he : 1 < 2  ⊢ columnWave (energyMat^[1] a) h n ⟨k, j⟩ = if 1 = 0 then columnWave a h n ⟨k, j⟩ else …
  simp only [Function.iterate_one, one_ne_zero, ite_false, columnWave, energyMat, sum_mul, mul_sum,
    sum_comm (s := range 3)]
  --> ⊢ ∑ x ∈ range (n / 2 + 1), ∑ x_1 ∈ range (min (n - 2 * x) k + 1), ∑ i ∈ range 3, ↑(sea_copies x_1) * (sea_energy k j i * a x_1 ⟨n - 2 * x, x⟩ ⟨k, j + i - 1⟩ * sea_gaunt (sea_triple x_1 (n - 2 * x) k) h) = ∑ x ∈ range (n / 2 + 1), ∑ y ∈ range (min (n - 2 * x) k + 1), ∑ x_1 ∈ range 3, sea_energy k j x_1 * (↑(sea_copies y) * (a y ⟨n - 2 * x, x⟩ ⟨k, j + x_1 - 1⟩ * sea_gaunt (sea_triple y (n - 2 * x) k) h))
  congr! 3; /-> a✝² : x✝² ∈ range (n / 2 + 1);  a✝¹ : x✝¹ ∈ range (min (n - 2 * x✝²) k + 1);  a✝ : x✝ ∈ range 3  ⊢ ↑(sea_copies x✝¹) * (sea_energy k j x✝ * a x✝¹ ⟨n - 2 * x✝², x✝²⟩ ⟨k, j + x✝ - 1⟩ * sea_gaunt (sea_triple x✝¹ (n - 2 * x✝²) k) h) = sea_energy k j x✝ * (↑(sea_copies x✝¹) * (a x✝¹ ⟨n - 2 * x✝², x✝²⟩ ⟨k, j + x✝ - 1⟩ * sea_gaunt (sea_triple x✝¹ (n - 2 * x✝²) k) h)) -/ ring

/-- In `columnWave`, the checker skips the terms that have no entry or no coefficient of Gaunt's. -/
theorem LensChecks.columnWave_tiled (lens : LensChecks) (hL : sea_levels p ≤ sea_most_levels)
    {c : ℝ} (hc : c ≠ 0) (h n k j : ℕ) :
    letI one (l i m) := c * tiled p twin e m ⟨l, i⟩ ⟨k, j⟩ * sea_gaunt (sea_triple m l k) h
    columnWave (tiled p twin e) h n ⟨k, j⟩ =
      if 2 * h ≤ n + k ∧ j < 2 * sea_twins p e k then
        (∑ i ∈ range (n / 2 + 1),
          letI l := n - 2 * i
          if j < sea_words p e l i k ∧ sea_triangle l k h = 1 then
            one l i 0 + 2 * ∑ m ∈ range (min l k), one l i (m + 1) else 0) / c
      else 0 := by
  simp only [fun l i L => (@sum_copies L fun m =>
    c * tiled p twin e m ⟨l, i⟩ ⟨k, j⟩ * sea_gaunt (sea_triple m l k) h).symm]
  --> ⊢ … = if … then (∑ x ∈ range (n / 2 + 1), if j < sea_words p e (n - 2 * x) x k ∧ sea_triangle (n - 2 * x) k h = 1 then ∑ m ∈ range (min (n - 2 * x) k + 1), ↑(sea_copies m) * (c * tiled p twin e m ⟨n - 2 * x, x⟩ ⟨k, j⟩ * sea_gaunt (sea_triple m (n - 2 * x) k) h) else 0) / c else 0
  simp only [columnWave, ite_sum_zero, sum_div]
  --> ⊢ ∑ x ∈ range (n / 2 + 1), ∑ x_1 ∈ range (min (n - 2 * x) k + 1), ↑(sea_copies x_1) * (tiled p twin e x_1 ⟨n - 2 * x, x⟩ ⟨k, j⟩ * sea_gaunt (sea_triple x_1 (n - 2 * x) k) h) = ∑ x ∈ range (n / 2 + 1), ∑ x_1 ∈ range (min (n - 2 * x) k + 1), if … then (if … then ↑(sea_copies x_1) * (c * tiled p twin e x_1 ⟨n - 2 * x, x⟩ ⟨k, j⟩ * sea_gaunt (sea_triple x_1 (n - 2 * x) k) h) else 0) / c else 0
  congr! 2 with i _ m hm
  --> i : ℕ;  a✝ : i ∈ range (n / 2 + 1);  m : ℕ;  hm : m ∈ range (min (n - 2 * i) k + 1)
  --> ⊢ ↑(sea_copies m) * (tiled p twin e m ⟨n - 2 * i, i⟩ ⟨k, j⟩ * sea_gaunt (sea_triple m (n - 2 * i) k) h) = if … then (if j < sea_words p e (n - 2 * i) i k ∧ sea_triangle (n - 2 * i) k h = 1 then ↑(sea_copies m) * (c * tiled p twin e m ⟨n - 2 * i, i⟩ ⟨k, j⟩ * sea_gaunt (sea_triple m (n - 2 * i) k) h) else 0) / c else 0
  by_cases zero : tiled p twin e m ⟨n - 2 * i, i⟩ ⟨k, j⟩ = 0
  --> zero : tiled p twin e m ⟨n - 2 * i, i⟩ ⟨k, j⟩ = 0
  · simp [zero]
  --> zero : ¬tiled p twin e m ⟨n - 2 * i, i⟩ ⟨k, j⟩ = 0
  by_cases triangle : sea_triangle (n - 2 * i) k h = 1
  --> triangle : sea_triangle (n - 2 * i) k h = 1
  · grind [holds_iff.1 triangle]
  --> triangle : ¬sea_triangle (n - 2 * i) k h = 1
  · rw [lens.gaunt_eq_zero _ _ triangle] <;> grind [sea_twins]

/-- **The checker's matrices, as operators.** -/
theorem MatrixChecks.computed (h : MatrixChecks) (hp : p < sea_kicks)
    (fields : ∀ role < 13, sea_is_field (sea_kick_table p role) = 1) :
    ∃ A P F, Computed p A P F := by
  have holds := holds_of_recursion _ sea_matrices_hold_below.eq_def h.matrices hp
  --> holds : sea_matrices_hold p = 1
  unfold sea_matrices_hold at holds
  extract_lets -underBinder L top H gain scale _ _ _ words _ _ element _ _ _ _ kick _ _ _ _ defect _
    _ excess twin read entry _ offset part product needed shared term between trace misfit at holds
  --> L top H gain : ℕ;  scale : ℝ;  tile✝ : ℕ → ℕ → ℕ → ℕ;  words : ℕ → ℕ → ℕ → ℕ → ℕ
  --> line✝ : ℕ → ℕ → ℕ → ℝ;  ray✝ : ℕ → ℕ → ℕ → ℕ → ℝ;  element : ℕ → ℕ → ℕ → ℕ → ℕ → ℕ → ℝ
  --> level✝ : ℕ → ℕ;  index✝ length✝ : ℕ → ℕ → ℕ;  ray_word✝ : ℕ → ℕ → ℕ → ℕ;  kick : ℕ → ℕ → ℕ
  --> common✝ : ℕ → ℕ → ℕ → ℕ;  norm✝ : ℕ → ℕ → ℕ;  twins✝ : ℕ → ℕ → ℕ → ℕ → ℕ
  --> defect square✝ series✝ excess : ℕ → ℕ → ℕ;  twin : ℕ → ℕ → ℕ → ℕ;  read : ℕ → ℕ → ℕ → ℕ → ℕ → ℕ → ℕ
  --> entry : ℕ → ℕ → ℕ → ℕ → ℕ → ℕ → ℝ;  weight✝ : ℕ → ℕ → ℕ → ℕ;  offset : ℕ
  --> part : ℕ → ℕ → ℕ → ℕ → ℕ → ℕ → ℕ;  product : ℕ → ℕ → ℕ → ℕ → ℕ → ℕ → ℕ → ℕ → ℝ
  --> needed : ℕ → ℕ → ℕ → ℕ → ℕ → ℕ;  shared : ℕ → ℕ → ℕ → ℕ → ℕ → ℕ → ℝ
  --> term : ℕ → ℝ → ℕ → ℕ → ℕ → ℕ → ℕ → ℝ;  between : ℕ → ℕ → ℕ → ℕ → ℝ;  trace misfit : ℕ → ℝ
  obtain ⟨most, few, pos, fits, norms, traces, misfits⟩ := holds_iff.1 holds
  --> most : most✝ ≤ sea_most_levels;  few : H ≤ top;  pos : 0 < gain
  --> fits : ∀ e < 2, ∀ l < sea_degrees (sea_kick_table p e), sea_terms (sea_kick_table p e) 0 l ≤ if l < 2 * H then sea_most_terms - 5 else 0
  --> norms : ∀ l < L, ∀ e < 3, ∀ k < L, ∀ i < 2 * sea_twins p e l, words e l k i = 0 ∨ ∀ m < min l k + 1, weight✝ e (tile✝ l i m + k) (words e l k i) ≤ sea_tile_norm (sea_norm_row p e l i + k) ^ 2
  --> traces : ∀ which < 10, |trace which - sea_trace p which| ≤ sea_trace_error p which
  --> misfits : √(∑ e ∈ range (sea_diagonals p), sea_norm (sea_kick_table p (2 + e)) ^ 2 + ∑ h ∈ range top, misfit h) ≤ sea_misfit p
  have ne : scale ≠ 0 := by simpa [scale, sea_scale] using pos.ne'
  obtain ⟨hL, hT⟩ := max_le_iff.1 most
  --> hL : L ≤ sea_most_levels;  hT : top ≤ sea_most_levels
  replace fits (e) (he : e < 2) (l) :
      sea_terms (sea_kick_table p e) 0 l ≤ if l < 2 * H then sea_most_terms - 5 else 0 :=
    if lt : l < _ then fits e he l lt else by simp [sea_terms, lt]
  have last (e) : twin (min e 2) = twin e := by rcases e with _ | _ | _ <;> simp [twin]
  have small (e t c) : twin e t c < 2 ^ 64 := by
    simp -zeta only [twin, kick, defect, excess]
    extract_lets
    --> ⊢ (if e = 0 then if c < length✝ t 0 then sea_twin (word✝² (2 * c)) (word✝² (2 * c + 1)) else 0 else if e = 1 then if c < length✝ t 1 then sea_twin (word✝¹ (2 * c)) (word✝¹ (2 * c + 1)) else 0 else if c < length✝ t 1 then sea_twin (word✝ (2 * c)) (word✝ (2 * c + 1)) else 0) < 2 ^ 64
    split_ifs <;> first | apply sea_twin_lt | decide
  -- We forget how the words were guessed, and read the other tables as matrices.
  clear_value twin
  replace norms : FitsTiles p twin :=
    .of_tests small last (by simpa +zetaDelta only [tileNorm] using norms)
  obtain ⟨eE, eA, eP⟩ :
      element = (fun e m l i k j => scale * elements (sea_kick_table p e) H m ⟨l, i⟩ ⟨k, j⟩) ∧
      entry = (fun e m l i k j => scale * tiled p twin e m ⟨l, i⟩ ⟨k, j⟩) ∧
      product = fun e f flip m l i k j => scale * multiplied p twin e f flip m ⟨l, i⟩ ⟨k, j⟩ := by
    refine ⟨?_, ?_, ?_⟩ <;> ext
    --> ⊢ element x✝⁵ x✝⁴ x✝³ x✝² x✝¹ x✝ = scale * elements (sea_kick_table p x✝⁵) H x✝⁴ ⟨x✝³, x✝²⟩ ⟨x✝¹, x✝⟩
    · simp only [elements, sum_Ico_eq_sum_range, mul_sum _ _ scale, ← mul_assoc]; /-> ⊢ element x✝⁵ x✝⁴ x✝³ x✝² x✝¹ x✝ = ∑ x ∈ range (min H ((x✝³ + x✝¹) / 2 + 1) - sea_apart x✝³ x✝¹ / 2), scale * radialIntegral (sea_kick_table p x✝⁵) (max (x✝³ + 2 * x✝²) (x✝¹ + 2 * x✝)) (min (x✝³ + 2 * x✝²) (x✝¹ + 2 * x✝)) (sea_apart x✝³ x✝¹ / 2 + x) * sea_gaunt (sea_triple x✝⁴ x✝³ x✝¹) (sea_apart x✝³ x✝¹ / 2 + x) -/ rfl
    --> ⊢ entry x✝⁵ x✝⁴ x✝³ x✝² x✝¹ x✝ = scale * tiled p twin x✝⁵ x✝⁴ ⟨x✝³, x✝²⟩ ⟨x✝¹, x✝⟩
    · simp +zetaDelta only [tiled, inTile, word, sea_scale, sea_difference_eq]
      --> ⊢ ↑(sea_gain p * if x✝ < sea_words p x✝⁵ x✝³ x✝² x✝¹ then sea_half (twin x✝⁵ (sea_tile p x✝⁴ x✝³ x✝² + x✝¹) (x✝ / 2)) x✝ else 2147483648) - ↑(sea_gain p * 2147483648) = 2048 * ↑(sea_gain p) ^ 2 * if x✝ < sea_words p x✝⁵ x✝³ x✝² x✝¹ then 2 ^ 20 / ↑(sea_gain p) * (↑(sea_half (twin x✝⁵ (sea_tile p x✝⁴ x✝³ x✝² + x✝¹) (x✝ / 2)) x✝) / 2 ^ 31 - 1) else 0
      push_cast; clear * -; /-> ⊢ (↑(sea_gain p) * if x✝ < sea_words p x✝⁵ x✝³ x✝² x✝¹ then … else 2147483648) - ↑(sea_gain p) * 2147483648 = 2048 * ↑(sea_gain p) ^ 2 * if x✝ < sea_words p x✝⁵ x✝³ x✝² x✝¹ then 2 ^ 20 / ↑(sea_gain p) * (↑(sea_half (twin x✝⁵ (sea_tile p x✝⁴ x✝³ x✝² + x✝¹) (x✝ / 2)) x✝) / 2 ^ 31 - 1) else 0 -/ grind
    --> ⊢ product x✝⁷ x✝⁶ x✝⁵ x✝⁴ x✝³ x✝² x✝¹ x✝ = scale * multiplied p twin x✝⁷ x✝⁶ x✝⁵ x✝⁴ ⟨x✝³, x✝²⟩ ⟨x✝¹, x✝⟩
    · have less (e k) : sea_twins p e k ≤ sea_twins p 0 0 := by clear * -; grind [sea_twins]
      rw [multiplied, mul_inv_cancel_left₀ ne, commonDegrees, sum_Ico_eq_sum_range]
      simp only [product, sea_difference_eq, Nat.cast_sum, sub_eq_iff_eq_add']
      rw [Nat.cast_mul _ offset, ← nsmul_eq_mul, nsmul_eq_sum_const, ← sum_add_distrib]
      simp only [tilePart, tileNorm, add_assoc]
      congr! 1; split
      --> a✝ : x✝ ∈ range (min (sea_beyond p x✝⁸ x✝⁴ x✝³) (sea_beyond p x✝⁷ x✝² x✝¹) - max x✝⁵ (max (sea_lowest p x✝⁴ x✝³) (sea_lowest p x✝² x✝¹)))
      --> h✝ : limit✝ < sea_tile_norm (sea_norm_row p x✝⁸ x✝⁴ x✝³ + (max x✝⁵ (max (sea_lowest p x✝⁴ x✝³) (sea_lowest p x✝² x✝¹)) + x✝)) * sea_tile_norm (sea_norm_row p x✝⁷ x✝² x✝¹ + (max x✝⁵ (max (sea_lowest p x✝⁴ x✝³) (sea_lowest p x✝² x✝¹)) + x✝))
      --> ⊢ (long)
      exacts [cast_signed_sum (small _ _) (small _ _) (less ..) _, by simp]
  have blank (m l i k j) (h : read 0 m l i k j = 0x80000000) : entry 0 m l i k j = 0 := by
    simp only [entry, h, sea_difference_eq, sub_self]
  clear_value element entry product read
  subst eE eA eP
  -- Each trace visits a place and its transpose together.
  --> blank : ∀ (m l i k j : ℕ), read 0 m l i k j = 2147483648 → (fun e m l i k j => scale * tiled p twin e m ⟨l, i⟩ ⟨k, j⟩) 0 m l i k j = 0
  have symm (w m l i k j) : shared w m l i k j = shared w m k j l i := by
    simp only [shared, multiplied_comm ⟨l, i⟩ ⟨k, j⟩, elements_comm ⟨l, i⟩ ⟨k, j⟩, and_comm]
    rw [sum_comm, add_comm (sea_sign ..)]
  have total {w} {a b : BlockMatrix} (lt : w < 10)
      (eq : ∀ m l i k j,
        (if needed w l i k j = 0 then 0 else term w (shared w m l i k j) m l i k j) =
          scale ^ 2 * (a m ⟨l, i⟩ ⟨k, j⟩ * b m ⟨l, i⟩ ⟨k, j⟩)) :
      IsTrace p w (blockOp L a) (blockOp L b) := by
    refine ⟨isHS_blockOp, le_of_eq_of_le ?_ (traces w lt)⟩
    --> ⊢ ‖hsInner (blockOp L a) (blockOp L b) - ↑(sea_trace p w)‖ = |trace w - sea_trace p w|
    rw [hsInner_blockOp, ← Complex.ofReal_sub, Complex.norm_real, norm_eq_abs]
    --> ⊢ |(overCells L fun m x y => a m x y * b m x y) - sea_trace p w| = |trace w - sea_trace p w|
    congr 2
    --> ⊢ (overCells L fun m x y => a m x y * b m x y) = trace w
    rw [eq_div_iff (pow_ne_zero 2 ne), mul_comm, overCells_labels]
    --> ⊢ scale ^ 2 * ∑ x ∈ labels L, ∑ y ∈ labels L, ∑ m ∈ range (min x.fst y.fst + 1), sea_copies m • (a m x y * b m x y) = (∑ l ∈ range L, ∑ k ∈ range L, between l (k % 8) (k / 8) w) / 2
    simp only [mul_sum, mul_smul_comm]
    --> ⊢ ∑ x ∈ labels L, ∑ x_1 ∈ labels L, ∑ x_2 ∈ range (min x.fst x_1.fst + 1), sea_copies x_2 • (scale ^ 2 * (a x_2 x x_1 * b x_2 x x_1)) = …
    simp only [sum_labels_symmetrised, ← eq, between, Nat.mod_add_div, nsmul_eq_mul]
    congr! 5 with l _ k _ i _ j
    --> l : ℕ;  a✝³ : l ∈ range L;  k : ℕ;  a✝² : k ∈ range L;  i : ℕ;  a✝¹ : i ∈ range ((L + 1 - l) / 2)
    --> j : ℕ;  a✝ : j ∈ range ((l + 2 * i + 2 - k) / 2)  ⊢ (long)
    simp only [min_comm k l, ← sum_add_distrib, ← mul_add]
    simp +contextual [sum_copies, symm w _ k j l i]
  -- The operators are those of these block matrices.
  refine ⟨(blockOp L <| tiled p twin ·), (blockOp L <| multiplied p twin · · ·),
    blockOp L fun m x y =>
      if needed 1 x.1 x.2 y.1 y.2 = 0 then 0
      else elements (sea_kick_table p tabInnerSquare) H m x y,
    norms.hsLe_multiplied, h.lens.hsLe_leak hL (fields 0 (by simp)) (fits 0 two_pos) ?_,
    h.lens.hsLe_leak hL (fields 1 (by simp)) (fits 1 one_lt_two) ?_, ?_, ?_, ?_, ?_, ?_, ?_, ?_, ?_,
    fun e he => (le_sqrt_of_sq_le ?_).trans misfits⟩
  -- It skips only places where a factor vanishes.
  --> v✝ : Orbital
  --> ⊢ IsTrace p 0 (blockOp L fun m x y => tiled p twin 0 m x y - 2 * elements (sea_kick_table p 0) H m x y) (blockOp L (tiled p twin 0))
  iterate 10
    try simp only [blockOp_add, blockOp_sub, star_blockOp, inversion_mul_blockOp,
      blockOp_mul_inversion]
    refine total (by decide) fun m l i k j => ?_
    specialize blank m l i k j
    simp [term, shared, sea_sign_eq, sum_range_succ, needed, words, pow_add]
    clear * - blank; grind [sea_words_two]
  -- The misfit adds up the squares for both diagonals.
  --> e : ℕ;  he : e < sea_diagonals p
  --> ⊢ ‖diagonal ((invertedBlock (tableVec (sea_kick_table p 0)) + blockOp L (tiled p twin 2)) * inversion * holeEnergy ^ e) - tableVec (sea_kick_table p (2 + e))‖ ^ 2 ≤ ∑ e ∈ range (sea_diagonals p), sea_norm (sea_kick_table p (2 + e)) ^ 2 + ∑ h ∈ range top, misfit h
  refine (single_le_sum
    (fun e _ => sq_nonneg ‖diagonal (_ * holeEnergy ^ e) - tableVec (sea_kick_table p (2 + e))‖)
    (mem_range.2 he)).trans_eq ?_
  --> ⊢ ∑ x ∈ range (sea_diagonals p), ‖diagonal (… * holeEnergy ^ x) - tableVec (sea_kick_table p (2 + x))‖ ^ 2 = …
  simp only [misfit, words, ← h.lens.columnWave_tiled hL ne]
  rw [sum_comm, ← sum_add_distrib]
  refine sum_congr rfl fun e he => ?_
  --> he✝ : e✝ < sea_diagonals p;  he : e ∈ range (sea_diagonals p)  ⊢ (long)
  replace he : e < 2 := (mem_range.1 he).trans_le (ite_le_sup ..)
  rw [add_mul, add_mul, map_add,
    diagonal_invertedBlock (N := 2 * top) he (fields 0 (by simp))
      fun l => (fits 0 two_pos l).trans (by split_ifs <;> omega),
    tiled_mul_holeEnergy he, h.lens.diagonal_blockOp hT, h.lens.sum_pairVec hT, lowField_add,
    norm_lowField_sub_sq (fields _ (by omega)), sum_pairs]
  simp +zetaDelta only [columnWave_energyMat he, Nat.mul_add_div two_pos, Nat.reduceDiv, add_zero,
    Nat.mul_div_right _ two_pos]

end Jellium.Sharp.Sea

end

end Jellium.Upper.Sharp.Sea.Computed

section Jellium.Upper.Sharp.Sea.Inverse

/-!
# Inverting a kick in the sea

Although `T` is far from 1, it is nearly unitary, because a kick excites few pairs. So `U = S T` is
nearly an involution, and its inverse is `U + W`, where `W U` is the small defect `D = 1 - U²`. The
checker has guessed `U - S`, `D` and `W`. The residuals of these two equations bound its errors.

Here `S` is the inversion, and these three matrices are `A 0`, `A 1` and `A 2`. The paper writes `Δ`
and `E` for our `D` and `W`. The determinant follows from `2 log |det T| = tr log (1 - D)`. The main
statement is `Computed.isSolved`.
-/

open Real Finset Numerics Jellium.Math Jellium.Kick Jellium.Dipoles
open scoped Shortcuts ComplexConjugate ComplexInnerProductSpace

noncomputable section

namespace Jellium.Sharp.Sea

/-- The kick `u` obeys the bounds for the defect and the determinant of kick `p`. -/
structure HasDefect (p : ℕ) (u : Space → ℂ) : Prop where
  peak : ‖defect u‖ ≤ sea_peak p
  hsLe : HSLe (defect u) (sea_defect p)
  det : ∃ s ∈ Set.Icc (sea_series p 1) (sea_series p 0),
    ‖seaDet 1 u‖ = exp (-(hsNorm (excitation 1 u) ^ 2 + s) / 2)

/-- What the matrices of kick `p` tell us about its inner factor `u`, and about similar kicks. -/
structure IsSolved (p : ℕ) (u : Space → ℂ) : Prop where
  weak : IsWeakKick 1 u
  /-- Any kick with nearly the same defect obeys the checker's bounds. -/
  defect {w} : IsKick w → HSLe (defect w - defect u) (sea_link p) → HasDefect p w
  inverse : Near (sea_kick_table p tabInverse) (diagonal (seaInverse 1 u - 1))
  energy : sea_energy_table p ≠ 0 →
    Near (sea_energy_table p) (diagonal ((seaInverse 1 u - 1) * holeEnergy))
  /-- The overlap of the amplitude with itself (0), and with its mirror image (1). -/
  form : ∀ flip < 2,
    ‖hsInner (inversion ^ flip * amplitude 1 u * inversion ^ flip) (amplitude 1 u) -
        sea_amplitude_form p flip‖ ≤
      sea_amplitude_error p flip

variable {A : ℕ → Op} {P : ℕ → ℕ → ℕ → Op} {F X Y X' Y' : Op} {a b e e' θ : ℝ} {p which : ℕ}
  {u : Space → ℂ}

theorem sea_link_nonneg (p : ℕ) : 0 ≤ sea_link p := by unfold sea_link; /-> ⊢ 0 ≤ √(2 * (sea_kick_form p 1 0 9 0 + sea_kick_slip p 9 0)) + √(2 * (sea_kick_form p 1 0 10 11 + sea_kick_slip p 10 11)) -/ positivity

/-- A computed trace also bounds that of two nearby operators. -/
theorem IsTrace.near (h : IsTrace p which X' Y') (hX : HSLe (X - X') e) (hY : HSLe (Y - Y') e')
    (ha : HSLe X' a) (hb : HSLe Y b) :
    ‖hsInner X Y - sea_trace p which‖ ≤ e * b + a * e' + sea_trace_error p which :=
  (norm_sub_le_norm_sub_add_norm_sub ..).trans (add_le_add (norm_hsInner_sub_le hX hY ha hb) h.le)

/-- Four terms of Plemelj's series for the modulus of a determinant. -/
theorem exists_norm_seaDet (hu : IsKick u) (le : ‖defect u‖ ≤ θ) (lt : θ < 1) :
    letI D := defect u
    ∃ s, ‖seaDet 1 u‖ = exp (-(hsNorm (excitation 1 u) ^ 2 + s) / 2) ∧
      |s - (hsNorm D ^ 2 / 2 + (hsInner (D * D) D).re / 3 + (hsInner (D * D) (D * D)).re / 4)| ≤
        hsNorm D ^ 2 * θ ^ 3 / (5 * (1 - θ)) := by
  have hD : IsTraceClass (defect u) := (hu.isHS 1).star.isTraceClass_mul (hu.isHS 1)
  obtain ⟨δ, series, eq⟩ := hD.fredholmDet_one_sub (le.trans_lt lt)
  --> δ : ℂ;  series : HasSum (fun k => trace (defect u ^ (k + 2)) / ↑(k + 2)) δ
  --> eq : fredholmDet (1 - defect u) = Complex.exp (-(trace (defect u) + δ))
  have hT := hu.hasDet 1
  --> hT : HasDet (toeplitz 1 u)
  rw [defect, ← hu.star_toeplitz_mul_self, hT.star.fredholmDet_mul hT, hT.fredholmDet_star,
    ← hu.seaDet_eq, ← hsInner, (hu.isHS 1).hsInner_self] at eq
  --> eq : (starRingEnd ℂ) (seaDet 1 u) * seaDet 1 u = Complex.exp (-(↑(hsNorm (excitation 1 u) ^ 2) + δ))
  refine ⟨δ.re, ?_, le_of_eq_of_le ?_
    ((Complex.abs_re_le_norm _).trans (hD.isHS.norm_plemelj_tail_le le lt series 3))⟩
  --> ⊢ ‖seaDet 1 u‖ = rexp (-(hsNorm (excitation 1 u) ^ 2 + δ.re) / 2)
  · simpa [Complex.norm_exp, exp_half, -Complex.ofReal_pow] using congr(√‖$eq‖)
  --> ⊢ |δ.re - …| = |(δ - ∑ k ∈ range 3, trace (defect u ^ (k + 2)) / ↑(k + 2)).re|
  · rw [← Complex.ofReal_re (_ ^ 2), ← hD.isHS.hsInner_self]
    --> ⊢ |δ.re - ((hsInner (defect u) (defect u)).re / 2 + … + …)| = …
    norm_num [sum_range_succ, hsInner, pow_succ, mul_assoc, defect]

namespace Computed

variable (h : Computed p A P F) (lt : sea_peak p < 1)
include h

include lt in
/-- **The powers of a defect** that is close to the checker's. -/
theorem hasDefect (hu : IsKick u) (near : HSLe (Sea.defect u - A 1) (sea_defect_error p)) :
    HasDefect p u := by
  have round : HSLe (P 1 1 0 - A 1 * star (A 1)) (sea_rounding p) := h.product 1 1 0
  have own := (h.fourth.hsLe.sub round).congr (sub_sub_cancel ..)
  -- The operator norm of a matrix is at most its Schatten norm of order 4.
  --> own : HSLe (A 1 * star (A 1)) (sea_trace_root p 8 + sea_rounding p)
  have root := le_sqrt_of_sq_le
    (((sq _).trans CStarRing.norm_self_mul_star.symm).trans_le own.norm_le)
  --> root : ‖A 1‖ ≤ √(sea_trace_root p 8 + sea_rounding p)
  have peak : ‖Sea.defect u‖ ≤ sea_peak p :=
    (norm_le_insert' _ (A 1)).trans (add_le_add root near.norm_le)
  have size : HSLe _ (sea_defect p) := (h.square.hsLe.add near).congr (add_sub_cancel ..)
  --> size : HSLe (Sea.defect u) (sea_defect p)
  obtain ⟨s, eq, tail⟩ := exists_norm_seaDet hu peak lt
  --> s : ℝ;  eq : ‖seaDet 1 u‖ = rexp (-(hsNorm (excitation 1 u) ^ 2 + s) / 2)
  --> tail : |s - (hsNorm (Sea.defect u) ^ 2 / 2 + (hsInner (Sea.defect u * Sea.defect u) (Sea.defect u)).re / 3 + (hsInner (Sea.defect u * Sea.defect u) (Sea.defect u * Sea.defect u)).re / 4)| ≤ hsNorm (Sea.defect u) ^ 2 * sea_peak p ^ 3 / (5 * (1 - sea_peak p))
  refine ⟨peak, size, s, ?_, eq⟩
  -- The square of the defect is close to the checker's too.
  --> ⊢ s ∈ Set.Icc (sea_series p 1) (sea_series p 0)
  have step : HSLe (Sea.defect u * Sea.defect u - P 1 1 0) _ :=
    (((near.mul_right peak).add (near.star.mul_left root)).sub round).congr
      (by simp only [star_sub, Sea.defect, star_mul, star_star]; /-> ⊢ (star (excitation 1 u) * excitation 1 u - A 1) * (star (excitation 1 u) * excitation 1 u) + A 1 * (star (excitation 1 u) * excitation 1 u - star (A 1)) - (P 1 1 0 - A 1 * star (A 1)) = star (excitation 1 u) * excitation 1 u * (star (excitation 1 u) * excitation 1 u) - P 1 1 0 -/ noncomm_ring)
  --> step : HSLe (Sea.defect u * Sea.defect u - P 1 1 0) (sea_defect_error p * sea_peak p + √(sea_trace_root p 8 + sea_rounding p) * sea_defect_error p + sea_rounding p)
  obtain ⟨_, _⟩ := And.intro (sq_sqrt own.nonneg) (sq_nonneg (sea_defect_error p))
  --> left✝ : √(sea_trace_root p 8 + sea_rounding p) ^ 2 = sea_trace_root p 8 + sea_rounding p
  --> right✝ : 0 ≤ sea_defect_error p ^ 2
  have bound := (h.fourth.hsLe.add step).mono (b := sea_peak p ^ 2) (by rw [sea_peak]; /-> ⊢ sea_trace_root p 8 + (sea_defect_error p * (√(sea_trace_root p 8 + sea_rounding p) + sea_defect_error p) + √(sea_trace_root p 8 + sea_rounding p) * sea_defect_error p + sea_rounding p) ≤ (√(sea_trace_root p 8 + sea_rounding p) + sea_defect_error p) ^ 2 -/ linarith)
  --> bound : HSLe (P 1 1 0 + (Sea.defect u * Sea.defect u - P 1 1 0)) (sea_peak p ^ 2)
  have low := h.fourth.hsLe.mono (b := sea_peak p ^ 2)
    (by have := step.nonneg; rw [sea_peak] at this ⊢; /-> this : 0 ≤ sea_defect_error p * (√(sea_trace_root p 8 + sea_rounding p) + sea_defect_error p) + √(sea_trace_root p 8 + sea_rounding p) * sea_defect_error p + sea_rounding p  ⊢ sea_trace_root p 8 ≤ (√(sea_trace_root p 8 + sea_rounding p) + sea_defect_error p) ^ 2 -/ linarith)
  --> low : HSLe (P 1 1 0) (sea_peak p ^ 2)
  replace step := step.mono (b := 2 * sea_peak p * sea_defect_error p + sea_rounding p)
    (by rw [sea_peak]; /-> ⊢ sea_defect_error p * (√(sea_trace_root p 8 + sea_rounding p) + sea_defect_error p) + √(sea_trace_root p 8 + sea_rounding p) * sea_defect_error p + sea_rounding p ≤ 2 * (√(sea_trace_root p 8 + sea_rounding p) + sea_defect_error p) * sea_defect_error p + sea_rounding p -/ linarith)
  --> step : HSLe (Sea.defect u * Sea.defect u - P 1 1 0) (2 * sea_peak p * sea_defect_error p + sea_rounding p)
  obtain ⟨_, _⟩ := And.intro (re_bounds (h.cube.near step near low size))
    (re_bounds (h.fourth.near step step low (bound.congr (add_sub_cancel ..))))
  -- For the other end of the series, we also need a lower bound on the norm of the defect.
  --> left✝ : sea_trace p 9 - ((2 * sea_peak p * sea_defect_error p + sea_rounding p) * sea_defect p + sea_peak p ^ 2 * sea_defect_error p + sea_trace_error p 9) ≤ (hsInner (Sea.defect u * Sea.defect u) (Sea.defect u)).re ∧ (hsInner (Sea.defect u * Sea.defect u) (Sea.defect u)).re ≤ sea_trace p 9 + ((2 * sea_peak p * sea_defect_error p + sea_rounding p) * sea_defect p + sea_peak p ^ 2 * sea_defect_error p + sea_trace_error p 9)
  have below := (sqrt_le_iff.2
    ⟨hsNorm_nonneg _, (re_bounds (h.square.isHS.hsInner_self ▸ h.square.le)).1⟩).trans
    ((size.isHS.hsLe.sub near).congr (sub_sub_cancel ..)).le
  --> below : √(sea_trace p 7 - sea_trace_error p 7) ≤ hsNorm (Sea.defect u) + sea_defect_error p
  have least :=
    pow_le_pow_left₀ (le_max_left ..) (max_le (hsNorm_nonneg _) (sub_le_iff_le_add.2 below)) 2
  --> least : max 0 (√(sea_trace p 7 - sea_trace_error p 7) - sea_defect_error p) ^ 2 ≤ hsNorm (Sea.defect u) ^ 2
  obtain ⟨_, _⟩ := And.intro ((norm_nonneg _).trans peak) (sub_pos.2 lt)
  --> left✝ : 0 ≤ sea_peak p;  right✝ : 0 < 1 - sea_peak p
  nth_grw 2 [size.sq_le] at tail
  --> tail : … ≤ sea_defect p ^ 2 * sea_peak p ^ 3 / (5 * (1 - sea_peak p))
  constructor <;> simp only [sea_series, ite_true, one_ne_zero, ite_false] <;>
    linarith [size.sq_le, abs_le.1 tail]

variable (hu : IsOdd u) (near : Near (sea_kick_table p tabInnerKick) (kickVec u))
include hu near

/-- The error of `D`. -/
theorem near_defect : HSLe (Sea.defect u - A 1) (sea_defect_slack p) := by
  have one : ‖inversion + invertedBlock (kickVec u)‖ ≤ 1 := by
    simpa [toeplitz_eq hu.1, mul_add, invertedBlock_apply] using
      norm_mul_le_of_le norm_inversion_le (hu.norm_toeplitz_le (kF := 1))
  have E := h.kick near
  --> E : HSLe (invertedBlock (kickVec u) - A 0) (sea_leak p 0)
  refine ((((h.product 0 0 0).sub h.defect.hsLe).add (E.times E.star)).sub
    ((E.contract_right one).add (E.star.contract_left one))).fit ?_
    (by rw [sea_defect_slack]; /-> ⊢ sea_rounding p + sea_trace_root p 3 + sea_leak p 0 * sea_leak p 0 + (sea_leak p 0 + sea_leak p 0) ≤ sea_trace_root p 3 + sea_rounding p + sea_leak p 0 * (2 + sea_leak p 0) -/ linarith)
  --> ⊢ P 0 0 0 - A 0 * inversion ^ 0 * star (A 0) - (A 1 + A 0 * inversion + inversion * star (A 0) + P 0 0 0) + (invertedBlock (kickVec u) - A 0) * star (invertedBlock (kickVec u) - A 0) - ((invertedBlock (kickVec u) - A 0) * (inversion + invertedBlock (kickVec u)) + (inversion + invertedBlock (kickVec u)) * star (invertedBlock (kickVec u) - A 0)) = Sea.defect u - A 1
  rw [defect_eq hu.1, hu.star_toeplitz, toeplitz_eq hu.1, star_sub, hu.star_invertedBlock,
    invertedBlock_apply]
  --> ⊢ … + (inversion * (𝐏 * localOp (kickVec u)) - A 0) * (inversion * (𝐏 * localOp (kickVec u)) - star (A 0)) - ((inversion * (𝐏 * localOp (kickVec u)) - A 0) * (inversion + inversion * (𝐏 * localOp (kickVec u))) + (inversion + inversion * (𝐏 * localOp (kickVec u))) * (inversion * (𝐏 * localOp (kickVec u)) - star (A 0))) = 1 - inversion * (1 + 𝐏 * localOp (kickVec u)) * inversion * (1 + 𝐏 * localOp (kickVec u)) - A 1
  noncomm_ring [inversion_mul_self, show ∀ B, inversion * (inversion * B) = B by simp [← mul_assoc]]

include lt

/-- `T` is invertible, with a known bound on its inverse. -/
theorem weak : IsWeakKick 1 u ∧ ‖seaInverse 1 u‖ ≤ (√(1 - sea_peak p))⁻¹ :=
  norm_inverse_le hu.1 (h.hasDefect lt hu.1
    ((h.near_defect hu near).mono (le_add_of_nonneg_right (sea_link_nonneg p)))).1 lt

/-- The error of `W`. -/
theorem near_correction : HSLe (Sea.correction u - A 2) (sea_slack p) := by
  obtain ⟨weak, le⟩ := h.weak lt hu near
  --> weak : IsWeakKick 1 u;  le : ‖seaInverse 1 u‖ ≤ (√(1 - sea_peak p))⁻¹
  have residual : HSLe (Sea.defect u - A 2 * (inversion * toeplitz 1 u)) _ :=
    (((h.residual.hsLe.neg.add (h.product 2 0 0)).sub
      (h.correction.hsLe.times (h.kick near).star)).add (h.near_defect hu near)).congr
      (by rw [toeplitz_eq hu.1, star_sub, hu.star_invertedBlock, invertedBlock_apply]; /-> ⊢ -(A 2 * inversion + P 2 0 0 - A 1) + (P 2 0 0 - A 2 * inversion ^ 0 * star (A 0)) - A 2 * (inversion * (𝐏 * localOp (kickVec u)) - star (A 0)) + (Sea.defect u - A 1) = Sea.defect u - A 2 * (inversion * (1 + 𝐏 * localOp (kickVec u))) -/ noncomm_ring)
  --> residual : HSLe (Sea.defect u - A 2 * (inversion * toeplitz 1 u)) (sea_trace_root p 4 + sea_rounding p + sea_trace_root p 6 * sea_leak p 0 + sea_defect_slack p)
  exact ((residual.mul_right le).contract_right norm_inversion_le).congr
    (by ext1; /-> x✝ : Orbital  ⊢ ((Sea.defect u - A 2 * (inversion * toeplitz 1 u)) * seaInverse 1 u * inversion) x✝ = (Sea.correction u - A 2) x✝ -/ simp [Sea.correction, toeplitz_seaInverse weak])

/-- The errors of the diagonals. -/
theorem near_diagonal {e : ℕ} (he : e < sea_diagonals p) :
    ‖diagonal ((seaInverse 1 u - 1) * holeEnergy ^ e) - tableVec (sea_kick_table p (2 + e))‖ ≤
      sea_error (sea_kick_table p tabInnerKick) + sea_slack p + sea_misfit p := by
  refine (norm_sub_le_norm_sub_add_norm_sub ..).trans (add_le_add ?_ (h.diagonals e he))
  --> ⊢ ‖… - diagonal ((invertedBlock (tableVec (sea_kick_table p 0)) + A 2) * inversion * holeEnergy ^ e)‖ ≤ …
  rw [← map_sub, ← sub_mul]
  --> ⊢ ‖diagonal ((seaInverse 1 u - 1 - …) * holeEnergy ^ e)‖ ≤ …
  refine norm_diagonal_le (.contract_right
    ((((hsLe_invertedBlock near).add (h.near_correction lt hu near)).contract_right
      norm_inversion_le).congr ?_) ?_)
  --> ⊢ (invertedBlock (kickVec u - tableVec (sea_kick_table p 0)) + (Sea.correction u - A 2)) * inversion = seaInverse 1 u - 1 - …
  · rw [map_sub, sub_add_sub_comm, invertedBlock_add_correction (h.weak lt hu near).1 hu]
    --> ⊢ ((seaInverse 1 u - 1) * inversion - …) * inversion = seaInverse 1 u - 1 - (invertedBlock (tableVec (sea_kick_table p 0)) + A 2) * inversion
    ext1; /-> x✝ : Orbital  ⊢ (… * inversion) x✝ = (seaInverse 1 u - 1 - …) x✝ -/ simp
  --> ⊢ ‖holeEnergy ^ e‖ ≤ 1
  · exact ContinuousLinearMap.opNorm_le_bound _ zero_le_one fun v =>
      norm_pow_apply_le
        (fun w => by simpa using holeEnergy.le_of_opNorm_le norm_holeEnergy_le w) (by simp)

/-- **The inner kick is solved.** -/
theorem isSolved (square : Near (sea_kick_table p tabInnerSquare) (mulOp u (kickVec u) - kickVec u))
    (fields : ∀ role < 13, sea_is_field (sea_kick_table p role) = 1)
    (errors : ∀ e < sea_diagonals p,
      sea_error (sea_kick_table p tabInnerKick) + sea_slack p + sea_misfit p ≤
        sea_error (sea_kick_table p (2 + e))) : IsSolved p u := by
  have weak := (h.weak lt hu near).1
  --> weak : IsWeakKick 1 u
  have diagonals (e he) := (h.near_diagonal lt hu near he).trans (errors e he)
  --> diagonals : ∀ e < sea_diagonals p, ‖diagonal ((seaInverse 1 u - 1) * holeEnergy ^ e) - tableVec (sea_kick_table p (2 + e))‖ ≤ sea_error (sea_kick_table p (2 + e))
  have inverse : Near (sea_kick_table p tabInverse) (diagonal (seaInverse 1 u - 1)) :=
    diagonals 0 (by grind [sea_diagonals])
  refine ⟨weak,
    fun hw step => h.hasDefect lt hw (((h.near_defect hu near).add step).congr (by abel)), inverse,
    fun ne => diagonals 1 (by simp [sea_diagonals, ne]), fun flip _ => ?_⟩
  --> flip : ℕ;  x✝ : flip < 2
  --> ⊢ ‖hsInner (inversion ^ flip * amplitude 1 u * inversion ^ flip) (amplitude 1 u) - ↑(sea_amplitude_form p flip)‖ ≤ sea_amplitude_error p flip
  have own := near.form near (fields 0 (by simp)) (fields 0 (by simp)) 1 flip
  --> own : ‖⟪(inversion ^ flip) (kickVec u), (structureOp ^ 1) (kickVec u)⟫ - ↑(sea_form 1 flip (sea_kick_table p 0) (sea_kick_table p 0))‖ ≤ sea_form_error (sea_kick_table p 0) (sea_kick_table p 0)
  obtain ⟨dK, dW, hK⟩ := And.intro (h.kick near)
    (And.intro (h.near_correction lt hu near) (hsLe_invertedBlock near.norm_le))
  --> dK : HSLe (invertedBlock (kickVec u) - A 0) (sea_leak p 0)
  --> dW : HSLe (Sea.correction u - A 2) (sea_slack p)
  --> hK : HSLe (invertedBlock (kickVec u)) (sea_bound (sea_kick_table p 0))
  have hW := (h.correction.hsLe.add dW).congr (add_sub_cancel ..)
  --> hW : HSLe (Sea.correction u) (sea_trace_root p 6 + sea_slack p)
  unfold sea_amplitude_form sea_amplitude_error sea_kick_form sea_kick_slip
  extract_lets slip size
  --> slip size : ℝ  ⊢ (long)
  interval_cases flip <;> simp only [ite_true, one_ne_zero, ite_false]
  --> x✝ : 0 < 2
  --> own : ‖⟪(inversion ^ 0) (kickVec u), (structureOp ^ 1) (kickVec u)⟫ - ↑(sea_form 1 0 (sea_kick_table p 0) (sea_kick_table p 0))‖ ≤ …
  --> ⊢ ‖hsInner (inversion ^ 0 * amplitude 1 u * inversion ^ 0) (amplitude 1 u) - ↑(sea_form 1 0 (sea_kick_table p 0) (sea_kick_table p 0) + sea_trace p 6)‖ ≤ sea_form_error (sea_kick_table p 0) (sea_kick_table p 0) + (sea_trace_error p 6 + (2 * sea_trace_root p 6 + sea_slack p) * sea_slack p)
  · refine le_of_eq_of_le (congrArg _ ?_)
      ((norm_add_le_of_le own (h.correction.near dW dW h.correction.hsLe hW)).trans (by linarith))
    --> ⊢ … = ⟪(inversion ^ 0) (kickVec u), (structureOp ^ 1) (kickVec u)⟫ - ↑(sea_form 1 0 (sea_kick_table p 0) (sea_kick_table p 0)) + (hsInner (Sea.correction u) (Sea.correction u) - ↑(sea_trace p 6))
    simp [hsInner_amplitude weak]; /-> ⊢ ⟪kickVec u, structureOp (kickVec u)⟫ + … - (↑(sea_form 1 0 (sea_kick_table p 0) (sea_kick_table p 0)) + ↑(sea_trace p 6)) = ⟪kickVec u, structureOp (kickVec u)⟫ - ↑(sea_form 1 0 (sea_kick_table p 0) (sea_kick_table p 0)) + (hsInner (Sea.correction u) (Sea.correction u) - ↑(sea_trace p 6)) -/ ring
  -- The overlap with the mirror image has two traces.
  --> x✝ : 1 < 2
  --> own : ‖⟪(inversion ^ 1) (kickVec u), (structureOp ^ 1) (kickVec u)⟫ - ↑(sea_form 1 1 (sea_kick_table p 0) (sea_kick_table p 0))‖ ≤ …
  --> ⊢ (long)
  have S := norm_inversion_le
  --> S : ‖inversion‖ ≤ 1  ⊢ (long)
  have dV : HSLe (_ - (A 0 + A 2)) slip := (dK.add dW).congr (sub_add_sub_comm ..)
  --> dV : HSLe (invertedBlock (kickVec u) + Sea.correction u - (A 0 + A 2)) slip  ⊢ (long)
  have hA := (hK.sub dK).congr (sub_sub_cancel ..)
  --> hA : HSLe (A 0) (sea_bound (sea_kick_table p 0) + sea_leak p 0)  ⊢ (long)
  have hV := (hK.add hW).mono (b := size) (by linarith [dK.nonneg])
  --> hV : HSLe (invertedBlock (kickVec u) + Sea.correction u) size  ⊢ (long)
  have hV' := (hA.add h.correction.hsLe).mono (b := size) (by linarith [dW.nonneg])
  --> hV' : HSLe (A 0 + A 2) size  ⊢ (long)
  generalize eq : invertedBlock (kickVec u) + Sea.correction u = V at dV hV
  --> V : Op;  eq : invertedBlock (kickVec u) + Sea.correction u = V;  dV : HSLe (V - (A 0 + A 2)) slip
  --> hV : HSLe V size  ⊢ (long)
  have dN : HSLe (V * inversion * star V - (P 0 0 1 + P 0 2 1 + P 2 0 1 + P 2 2 1)) _ :=
    ((((dV.contract_right S).times hV.star).add ((hV'.contract_right S).times dV.star)).sub
      (((h.product 0 0 1).add (h.product 0 2 1)).add
        ((h.product 2 0 1).add (h.product 2 2 1)))).congr
      (by simp only [star_sub, star_add]; /-> ⊢ (V - (A 0 + A 2)) * inversion * star V + (A 0 + A 2) * inversion * (star V - (star (A 0) + star (A 2))) - (P 0 0 1 - A 0 * inversion ^ 1 * star (A 0) + (P 0 2 1 - A 0 * inversion ^ 1 * star (A 2)) + (P 2 0 1 - A 2 * inversion ^ 1 * star (A 0) + (P 2 2 1 - A 2 * inversion ^ 1 * star (A 2)))) = V * inversion * star V - (P 0 0 1 + P 0 2 1 + P 2 0 1 + P 2 2 1) -/ noncomm_ring)
  --> dN : HSLe (V * inversion * star V - (P 0 0 1 + P 0 2 1 + P 2 0 1 + P 2 2 1)) (slip * size + size * slip + (sea_rounding p + sea_rounding p + (sea_rounding p + sea_rounding p)))
  --> ⊢ (long)
  have twist := h.twist.near dN (h.field square)
    ((((hV.contract_right S).times hV.star).sub dN).congr (sub_sub_cancel ..))
    (hsLe_invertedBlock square.norm_le)
  --> twist : ‖hsInner (V * inversion * star V) (invertedBlock ((mulOp u) (kickVec u) - kickVec u)) - ↑(sea_trace p 2)‖ ≤ (slip * size + size * slip + (sea_rounding p + sea_rounding p + (sea_rounding p + sea_rounding p))) * sea_bound (sea_kick_table p 1) + (size * size + (slip * size + size * slip + (sea_rounding p + sea_rounding p + (sea_rounding p + sea_rounding p)))) * sea_leak p 1 + sea_trace_error p 2
  --> ⊢ (long)
  have mirrored := h.mirrored.near (X := inversion * (V + invertedBlock (kickVec u)) * inversion)
    ((((dV.add dK).contract_left S).contract_right S).fit (le := le_rfl)) dW
    ((((hA.add h.correction.hsLe).add hA).contract_left S).contract_right S) hW
  --> mirrored : ‖hsInner (inversion * (V + invertedBlock (kickVec u)) * inversion) (Sea.correction u) - ↑(sea_trace p 5)‖ ≤ (slip + sea_leak p 0) * (sea_trace_root p 6 + sea_slack p) + (sea_bound (sea_kick_table p 0) + sea_leak p 0 + sea_trace_root p 6 + (sea_bound (sea_kick_table p 0) + sea_leak p 0)) * sea_slack p + sea_trace_error p 5
  --> ⊢ (long)
  have cross := inverse.form square (fields 2 (by simp)) (fields 1 (by simp)) 0 1
  --> cross : ‖⟪(inversion ^ 1) (diagonal (seaInverse 1 u - 1)), (structureOp ^ 0) ((mulOp u) (kickVec u) - kickVec u)⟫ - ↑(sea_form 0 1 (sea_kick_table p 2) (sea_kick_table p 1))‖ ≤ sea_form_error (sea_kick_table p 2) (sea_kick_table p 1)
  --> ⊢ (long)
  refine le_of_eq_of_le (congrArg _ ?_)
    ((norm_add_le_of_le (norm_add_le_of_le own (norm_add_le_of_le cross cross))
      (norm_sub_le_of_le twist mirrored)).trans ?_)
  · simp [hsInner_inversion_amplitude' weak hu, eq]; ring
  · unfold size slip
    linarith [mul_nonneg hA.nonneg dK.nonneg, sq_nonneg (sea_slack p)]

end Computed

end Jellium.Sharp.Sea

end

end Jellium.Upper.Sharp.Sea.Inverse

section Jellium.Upper.Sharp.Sea.Outer

/-!
# The weak outer part of a kick

The tail of the pair phase reaches too far for matrices. But out there the inner kick `u` has hardly
disturbed the sea, so an outer kick `v` just adds its own pairs to the amplitude. All else that it
does is bounded by the norms of `(v - 1) [u, P]` and `(v - 1) [u v, P]`, which tables give exactly.

We write `w = u v` for the whole kick, and `V` for the multiplication by `v`. The main statements
are `CrossNormsLe.hsLe_defect` and `CrossNormsLe.hsLe_amplitude`.
-/

open MeasureTheory Real Jellium.Math Jellium.Kick Jellium.Dipoles
open scoped Shortcuts ComplexConjugate ComplexInnerProductSpace

noncomputable section

namespace Jellium.Sharp.Sea

/-- The field `|v - 1|²`. -/
def squareVec (v : Space → ℂ) : Orbital := mulOp (fun z => conj (v z)) (kickVec v) - kickVec v

/-- The Hilbert-Schmidt norms of `(V - 1) Q u P` and of `(V - 1) P u Q` are at most `a` and `b`. -/
def CrossNormsLe (V : Op) (u : Space → ℂ) (a b : ℝ) : Prop :=
  HSLe ((V - 1) * excitation 1 u) a ∧ HSLe ((V - 1) * (𝐏 * mulOp u * (1 - 𝐏))) b

variable {u v w : Space → ℂ} {V : Op} {a b a' b' s θ : ℝ}

theorem hasValues_squareVec (hv : IsKick v) :
    HasValues (squareVec v) fun z => 2 - v z - conj (v z) :=
  (((hasValues_kickVec hv).mul hv.conjugate.memLp).sub (hasValues_kickVec hv)).congr fun z => by
    --> ⊢ (starRingEnd ℂ) (v z) * (v z - 1) - (v z - 1) = 2 - v z - (starRingEnd ℂ) (v z)
    simp [mul_sub, Complex.conj_mul', hv.norm_eq]; /-> ⊢ 1 - (starRingEnd ℂ) (v z) - (v z - 1) = 2 - v z - (starRingEnd ℂ) (v z) -/ ring

theorem proj_proj_mul (A : Op) : 𝐏 * (𝐏 * A) = 𝐏 * A := by rw [← mul_assoc, fermiProj_mul_self]

/-- One inner product of two fields gives both bounds of `CrossNormsLe`. Twice its real part is the
squared norm of `(v - 1) [u, P]`, whose two blocks they bound. -/
theorem exists_crossNormsLe (hu : IsKick u) (hv : IsKick v)
    (h : 2 * ⟪mulOp u (squareVec v), structureOp (kickVec u)⟫.re ≤ s) :
    ∃ a b, CrossNormsLe (mulOp v) u a b ∧ a ≤ √s ∧ a + b ≤ √2 * √s := by
  have swap {v} (hv : IsKick v) (A) : mulOp u * (mulOp v * A) = mulOp v * (mulOp u * A) :=
    ContinuousLinearMap.ext fun _ => mulOp_comm hu.memLp hv.memLp _
  have hL := isHS_localOp (kickVec v)
  --> hL : IsHS (localOp (kickVec v))
  obtain ⟨hA, hB⟩ := And.intro (hL.mul_left (mulOp u)) (hL.mul_right (mulOp u))
  --> hA : IsHS (mulOp u * localOp (kickVec v));  hB : IsHS (localOp (kickVec v) * mulOp u)
  have hC := hA.sub hB
  --> hC : IsHS (mulOp u * localOp (kickVec v) - localOp (kickVec v) * mulOp u)
  have particles : (mulOp u * localOp (kickVec v) - localOp (kickVec v) * mulOp u) * 𝐏 =
      (mulOp v - 1) * excitation 1 u := by
    rw [localOp_kickVec hv, excitation]; /-> ⊢ (mulOp u * ((mulOp v - 1) * 𝐏) - (mulOp v - 1) * 𝐏 * mulOp u) * 𝐏 = (mulOp v - 1) * ((1 - 𝐏) * (mulOp u * 𝐏)) -/ noncomm_ring [swap hv, fermiProj_mul_self]
  have form : ⟪mulOp u (squareVec v), structureOp (kickVec u)⟫ =
      hsInner (mulOp u * localOp (kickVec v)) ((mulOp v - 1) * excitation 1 u) := by
    rw [← diagonal_excite, excite_kickVec hu, inner_diagonal (hu.isHS 1), hsInner_mul_right]
    --> ⊢ hsInner (localOp ((mulOp u) (squareVec v))) (excitation 1 u) = hsInner (star (mulOp v - 1) * (mulOp u * localOp (kickVec v))) (excitation 1 u)
    simp [squareVec, localOp_mulOp, hu.memLp, hv.memLp, hv.conjugate.memLp, star_mulOp, sub_mul,
      swap hv.conjugate]
  have same : hsNorm (localOp (kickVec v) * mulOp u) = hsNorm (mulOp u * localOp (kickVec v)) := by
    rw [hA.hsNorm_eq_sqrt, hB.hsNorm_eq_sqrt, hsInner_mul_left hL hB, hsInner_mul_right (_ * _),
      ← mul_assoc, mul_assoc, (mulOp_unitary hu).1, (mulOp_unitary hu).2, one_mul, mul_one]
  rw [form, ← particles, ← star_fermiProj, ← hsInner_mul_left hA hC, mul_assoc, localOp_mul_proj,
    hsInner_sub hA hA hB, hA.hsInner_self, Complex.sub_re, Complex.ofReal_re] at h
  -- Pythagoras splits its norm.
  --> h : 2 * (hsNorm (mulOp u * localOp (kickVec v)) ^ 2 - (hsInner (mulOp u * localOp (kickVec v)) (localOp (kickVec v) * mulOp u)).re) ≤ s
  have key := hC.hsNorm_sq_eq_add (isStarProjection_fermiProj 1)
  --> key : hsNorm (mulOp u * localOp (kickVec v) - localOp (kickVec v) * mulOp u) ^ 2 = hsNorm ((mulOp u * localOp (kickVec v) - localOp (kickVec v) * mulOp u) * 𝐏) ^ 2 + hsNorm ((mulOp u * localOp (kickVec v) - localOp (kickVec v) * mulOp u) * (1 - 𝐏)) ^ 2
  rw [hA.hsNorm_sub_sq hB, same] at key
  --> key : hsNorm (mulOp u * localOp (kickVec v)) ^ 2 - 2 * (hsInner (mulOp u * localOp (kickVec v)) (localOp (kickVec v) * mulOp u)).re + hsNorm (mulOp u * localOp (kickVec v)) ^ 2 = …
  refine ⟨_, _, ⟨(hC.mul_right _).hsLe.congr particles, (hC.mul_right (1 - 𝐏)).hsLe.neg.congr ?_⟩,
    ?_, ?_⟩
  --> ⊢ -((mulOp u * localOp (kickVec v) - localOp (kickVec v) * mulOp u) * (1 - 𝐏)) = (mulOp v - 1) * (𝐏 * mulOp u * (1 - 𝐏))
  · rw [localOp_kickVec hv]; /-> ⊢ -((mulOp u * ((mulOp v - 1) * 𝐏) - (mulOp v - 1) * 𝐏 * mulOp u) * (1 - 𝐏)) = … -/ noncomm_ring [fermiProj_mul_self]
  --> ⊢ hsNorm ((mulOp u * localOp (kickVec v) - localOp (kickVec v) * mulOp u) * 𝐏) ≤ √s
  · exact le_sqrt_of_sq_le (by nlinarith only [key, h])
  --> ⊢ hsNorm ((mulOp u * localOp (kickVec v) - localOp (kickVec v) * mulOp u) * 𝐏) + hsNorm ((mulOp u * localOp (kickVec v) - localOp (kickVec v) * mulOp u) * (1 - 𝐏)) ≤ √2 * √s
  · rw [← sqrt_mul zero_le_two]; /-> ⊢ hsNorm ((mulOp u * localOp (kickVec v) - localOp (kickVec v) * mulOp u) * 𝐏) + hsNorm ((mulOp u * localOp (kickVec v) - localOp (kickVec v) * mulOp u) * (1 - 𝐏)) ≤ √(2 * s) -/ exact le_sqrt_of_sq_le (add_sq_le.trans (by linarith))

theorem CrossNormsLe.conjugate (hv : IsKick v) (h : CrossNormsLe (mulOp v) u a b) :
    CrossNormsLe (star (mulOp v)) u a b := by
  refine h.imp ?_ ?_ <;>
    exact fun h => (h.contract_left ((norm_star _).trans_le (norm_kick_le hv))).neg.congr
      (by rw [← mul_assoc, mul_sub_one, (mulOp_unitary hv).1, ← neg_mul, neg_sub])

/-- **The change of the defect.** -/
theorem CrossNormsLe.hsLe_defect (h : CrossNormsLe V u a b) (h' : CrossNormsLe (star V) w a' b')
    (hu : IsKick u) (hw : IsKick w) (e : V * mulOp u = mulOp w) (e' : star V * mulOp w = mulOp u) :
    HSLe (defect w - defect u) (a + a') := by
  have P := norm_fermiProj_le (kF := 1)
  --> P : ‖𝐏‖ ≤ 1
  have left := ((h'.1.star.contract_right P).contract_right (norm_kick_le hu)).contract_right P
  --> left : HSLe (star ((star V - 1) * excitation 1 w) * 𝐏 * mulOp u * 𝐏) a'
  have right :=
    ((h.1.contract_left P).contract_left ((norm_star _).trans_le (norm_kick_le hw))).contract_left P
  --> right : HSLe (𝐏 * (star (mulOp w) * (𝐏 * ((V - 1) * excitation 1 u)))) a
  refine (left.sub right).fit ?_
  --> ⊢ star ((star V - 1) * excitation 1 w) * 𝐏 * mulOp u * 𝐏 - 𝐏 * (star (mulOp w) * (𝐏 * ((V - 1) * excitation 1 u))) = defect w - defect u
  replace e' := congrArg star e'
  --> e' : star (star V * mulOp w) = star (mulOp u)
  simp only [defect, excitation, star_mul, star_sub, star_one, star_star, star_fermiProj] at e' ⊢
  --> e' : star (mulOp w) * V = star (mulOp u)
  --> ⊢ 𝐏 * star (mulOp w) * (1 - 𝐏) * (V - 1) * 𝐏 * mulOp u * 𝐏 - 𝐏 * (star (mulOp w) * (𝐏 * ((V - 1) * ((1 - 𝐏) * (mulOp u * 𝐏))))) = 𝐏 * star (mulOp w) * (1 - 𝐏) * ((1 - 𝐏) * (mulOp w * 𝐏)) - 𝐏 * star (mulOp u) * (1 - 𝐏) * ((1 - 𝐏) * (mulOp u * 𝐏))
  linear_combination (norm := noncomm_ring [proj_proj_mul, fermiProj_mul_self])
    𝐏 * star (mulOp w) * (1 - 𝐏) * e * 𝐏 - 𝐏 * e' * (1 - 𝐏) * mulOp u * 𝐏

/-- `Q - Z` projects on the particles along the kicked sea. It annihilates that sea, and obeys the
same bound as `1 / T`. -/
theorem oblique_spec (hw : IsKick w) (le : ‖defect w‖ ≤ θ) (hθ : θ < 1) :
    (1 - 𝐏 - amplitude 1 w) * mulOp w * 𝐏 = 0 ∧ ‖1 - 𝐏 - amplitude 1 w‖ ≤ (√(1 - θ))⁻¹ := by
  obtain ⟨weak, inverse⟩ := norm_inverse_le hw le hθ
  --> weak : IsWeakKick 1 w;  inverse : ‖seaInverse 1 w‖ ≤ (√(1 - θ))⁻¹
  obtain ⟨e, right⟩ := And.intro weak.amplitude_mul (amplitude_mul_proj weak)
  --> e : amplitude 1 w * toeplitz 1 w = excitation 1 w;  right : amplitude 1 w * 𝐏 = amplitude 1 w
  rw [toeplitz, excitation] at e
  --> e : amplitude 1 w * (1 - 𝐏 + 𝐏 * mulOp w * 𝐏) = (1 - 𝐏) * (mulOp w * 𝐏)
  refine ⟨by linear_combination (norm := noncomm_ring) right * (mulOp w * 𝐏 - 1) - e,
    le_of_sq_le_sq ?_ (by positivity)⟩
  --> ⊢ ‖1 - 𝐏 - amplitude 1 w‖ ^ 2 ≤ (√(1 - θ))⁻¹ ^ 2
  calc _ = ‖1 - 𝐏 + amplitude 1 w * star (amplitude 1 w)‖ := by
        rw [sq, ← CStarRing.norm_self_mul_star, ← right]
        --> ⊢ ‖(1 - 𝐏 - amplitude 1 w * 𝐏) * star (1 - 𝐏 - amplitude 1 w * 𝐏)‖ = ‖1 - 𝐏 + amplitude 1 w * 𝐏 * star (amplitude 1 w * 𝐏)‖
        simp only [star_sub, star_mul, star_one, star_fermiProj]
        --> ⊢ ‖(1 - 𝐏 - amplitude 1 w * 𝐏) * (1 - 𝐏 - 𝐏 * star (amplitude 1 w))‖ = ‖1 - 𝐏 + amplitude 1 w * 𝐏 * (𝐏 * star (amplitude 1 w))‖
        congr 1; /-> ⊢ (1 - 𝐏 - amplitude 1 w * 𝐏) * (1 - 𝐏 - 𝐏 * star (amplitude 1 w)) = 1 - 𝐏 + amplitude 1 w * 𝐏 * (𝐏 * star (amplitude 1 w)) -/ noncomm_ring [proj_proj_mul, fermiProj_mul_self]
    _ ≤ _ := by
      grw [norm_add_le, norm_one_sub_fermiProj_le, CStarRing.norm_self_mul_star, ← sq, amplitude,
        norm_mul_le, inverse, mul_pow, ← norm_defect, le, inv_pow, sq_sqrt (by linarith)]
      --> ⊢ 1 + θ * (1 - θ)⁻¹ ≤ (1 - θ)⁻¹
      exact le_of_eq (by field [(sub_pos.2 hθ).ne'])

/-- **The change of the amplitude.** -/
theorem CrossNormsLe.hsLe_amplitude (h : CrossNormsLe V u a b) (h' : CrossNormsLe (star V) w a' b')
    (hu : IsKick u) (hw : IsKick w) (e : V * mulOp u = mulOp w)
    (le : ‖defect u‖ ≤ θ) (le' : ‖defect w‖ ≤ θ) (hθ : θ < 1) :
    HSLe (amplitude 1 w - amplitude 1 u - (1 - 𝐏) * ((V - 1) * 𝐏)) ((a + b') / (1 - θ)) := by
  obtain ⟨⟨weak, inverse⟩, kills, size⟩ :=
    And.intro (norm_inverse_le hu le hθ) (oblique_spec hw le' hθ)
  --> weak : IsWeakKick 1 u;  inverse : ‖seaInverse 1 u‖ ≤ (√(1 - θ))⁻¹
  --> kills : (1 - 𝐏 - amplitude 1 w) * mulOp w * 𝐏 = 0;  size : ‖1 - 𝐏 - amplitude 1 w‖ ≤ (√(1 - θ))⁻¹
  have one : 1 ≤ (√(1 - θ))⁻¹ :=
    (one_le_inv₀ (by simpa)).2 (by simpa using (norm_nonneg _).trans le)
  -- The difference is the oblique projection of two terms, which are just those that `CrossNormsLe`
  -- bounds.
  refine (((h.1.mul_right inverse).add ((h'.2.star.contract_left (norm_kick_le hw)).mul_right
    ((norm_fermiProj_le (kF := 1)).trans one))).mul_left size).fit ?_ ?_
  swap
  --> ⊢ (√(1 - θ))⁻¹ * (a * (√(1 - θ))⁻¹ + b' * (√(1 - θ))⁻¹) ≤ (a + b') / (1 - θ)
  rw [← add_mul, mul_left_comm, ← mul_inv, mul_self_sqrt (by linarith), div_eq_mul_inv]
  --> ⊢ (1 - 𝐏 - amplitude 1 w) * ((V - 1) * excitation 1 u * seaInverse 1 u + mulOp w * star ((star V - 1) * (𝐏 * mulOp w * (1 - 𝐏))) * 𝐏) = amplitude 1 w - amplitude 1 u - (1 - 𝐏) * ((V - 1) * 𝐏)
  have graph : amplitude 1 u = mulOp u * 𝐏 * seaInverse 1 u - 𝐏 := by
    rw [amplitude_eq weak, ← (inverse_in_sea weak).2.1, localOp_kickVec hu]; /-> ⊢ mulOp u * (𝐏 * (seaInverse 1 u - 1)) + (mulOp u - 1) * 𝐏 = mulOp u * 𝐏 * seaInverse 1 u - 𝐏 -/ noncomm_ring
  have right := amplitude_mul_proj (norm_inverse_le hw le' hθ).1
  --> right : amplitude 1 w * 𝐏 = amplitude 1 w
  rw [mul_assoc (V - 1), ← amplitude]
  --> ⊢ (1 - 𝐏 - amplitude 1 w) * ((V - 1) * amplitude 1 u + …) = …
  simp only [star_mul, star_sub, star_one, star_star, star_fermiProj]
  --> ⊢ (1 - 𝐏 - amplitude 1 w) * ((V - 1) * amplitude 1 u + mulOp w * ((1 - 𝐏) * (star (mulOp w) * 𝐏) * (V - 1)) * 𝐏) = …
  linear_combination (norm := noncomm_ring [proj_proj_mul, fermiProj_mul_self])
    (1 - 𝐏 - amplitude 1 w) *
        (V * graph + e * 𝐏 * seaInverse 1 u + (mulOp_unitary hw).2 * 𝐏 * (V - 1) * 𝐏) +
      kills * (seaInverse 1 u - star (mulOp w) * 𝐏 * (V - 1) * 𝐏) +
      (1 + amplitude 1 w) * proj_mul_amplitude (u := u) - right * (amplitude 1 u + V * 𝐏 - 1)

end Jellium.Sharp.Sea

end

end Jellium.Upper.Sharp.Sea.Outer

section Jellium.Upper.Sharp.Sea.Bessel

/-!
# Bessel functions from a table

The checker needs very many spherical Bessel functions, so it keeps their Taylor series about the
points `n + 1 / 2`. All their derivatives are at most 1, which bounds the rest of the series. The
main statement is `abs_gridBessel_sub_le`.
-/

open Real Finset Numerics Jellium.Math
open scoped Shortcuts Nat

namespace Jellium.Sharp.Sea

/-- The checker's Bessel function at `q r`. It gets the odd degrees from the even ones. -/
noncomputable def gridBessel (l : ℕ) (q r : ℝ) : ℝ :=
  letI even (l) := sea_bessel l (q * r) (sea_rough q * sea_rough r)
  if l % 2 = 0 then even l else q * r * (even (l - 1) + even (l + 1)) / (2 * l + 1)

/-- The table holds Taylor's coefficients. `besselSlope k l` is derivative `k` of the Bessel
function of degree `l`. -/
theorem sea_taylor_eq (k l n : ℕ) : sea_taylor k (l + k) n = besselSlope k l (n + 0.5) / k ! := by
  induction k generalizing l with
  --> ⊢ sea_taylor 0 (l + 0) n = besselSlope 0 l (↑n + 0.5) / ↑0!
  | zero => rw [sea_taylor, sea_cell_value, up_bessel_eq (by positivity)]; /-> ⊢ (if 0 = 0 then bessel (l + 0) (↑n + 0.5) else (↑(l + 0 - 0) * sea_taylor (0 - 1) (l + 0 - 2) n - (↑(l + 0 - 0) + 1) * sea_taylor (0 - 1) (l + 0) n) / ((2 * ↑(l + 0 - 0) + 1) * ↑0)) = besselSlope 0 l (↑n + 0.5) / ↑0! -/ simp [besselSlope]
  | succ k ih =>
    --> ih : ∀ (l : ℕ), sea_taylor k (l + k) n = besselSlope k l (↑n + 0.5) / ↑k !
    --> ⊢ sea_taylor (k + 1) (l + (k + 1)) n = besselSlope (k + 1) l (↑n + 0.5) / ↑(k + 1)!
    have lower : l * sea_taylor k (l + 1 + k - 2) n = l * sea_taylor k (l - 1 + k) n := by
      cases l <;> grind
    rw [sea_taylor, Nat.add_sub_cancel, show l + (k + 1) = l + 1 + k by omega]
    --> ⊢ (if k + 1 = 0 then sea_cell_value (l + 1 + k) n else (↑l * sea_taylor (k + 1 - 1) (l + 1 + k - 2) n - (↑l + 1) * sea_taylor (k + 1 - 1) (l + 1 + k) n) / ((2 * ↑l + 1) * ↑(k + 1))) = …
    simp only [k.succ_ne_zero, ite_false, Nat.add_sub_cancel, lower, ih]
    --> ⊢ (↑l * (besselSlope k (l - 1) (↑n + 0.5) / ↑k !) - (↑l + 1) * (besselSlope k (l + 1) (↑n + 0.5) / ↑k !)) / ((2 * ↑l + 1) * ↑(k + 1)) = …
    push_cast [besselSlope, Nat.factorial_succ]
    --> ⊢ … / ((2 * ↑l + 1) * (↑k + 1)) = (↑l * besselSlope k (l - 1) (↑n + 0.5) - (↑l + 1) * besselSlope k (l + 1) (↑n + 0.5)) / (2 * ↑l + 1) / ((↑k + 1) * ↑k !)
    field

theorem sea_horner_eq (K l n : ℕ) (x total : ℝ) :
    sea_horner K l n x total = ∑ k ∈ range K, sea_taylor k (l + k) n * x ^ k + total * x ^ K := by
  induction K generalizing total with
  --> ⊢ sea_horner 0 l n x total = ∑ k ∈ range 0, sea_taylor k (l + k) n * x ^ k + total * x ^ 0
  | zero => rw [sea_horner]; /-> ⊢ (if 0 = 0 then total else sea_horner (0 - 1) l n x (sea_taylor (0 - 1) (l + (0 - 1)) n + x * total)) = … -/ simp
  --> ih : ∀ (total : ℝ), sea_horner K l n x total = ∑ k ∈ range K, sea_taylor k (l + k) n * x ^ k + total * x ^ K
  --> ⊢ sea_horner (K + 1) l n x total = ∑ k ∈ range (K + 1), sea_taylor k (l + k) n * x ^ k + total * x ^ (K + 1)
  | succ K ih => rw [sea_horner]; simp [ih, sum_range_succ]; /-> ⊢ ∑ k ∈ range K, sea_taylor k (l + k) n * x ^ k + (sea_taylor K (l + K) n + x * total) * x ^ K = ∑ k ∈ range K, sea_taylor k (l + k) n * x ^ k + sea_taylor K (l + K) n * x ^ K + total * x ^ (K + 1) -/ ring

/-- The error of Taylor's series, whichever cell we guess. -/
theorem abs_bessel_sub_le {x : ℝ} (hx : 0 < x) (guess l : ℕ) :
    (1 + x) * |bessel l x - sea_bessel l x guess| ≤ 1e-31 := by
  unfold sea_bessel
  --> ⊢ (1 + x) * |bessel l x - have n := guess / 17592186044416; have offset := x - (↑n + 0.5); if n < min sea_cell_count 2000 ∧ |offset| ≤ 0.5 then sea_horner 26 l n offset 0 else up_bessel l x| ≤ 1e-31
  extract_lets n offset
  --> n : ℕ;  offset : ℝ  ⊢ (1 + x) * |bessel l x - …| ≤ 1e-31
  split_ifs with h
  --> h : n < min sea_cell_count 2000 ∧ |offset| ≤ 0.5
  --> ⊢ (1 + x) * |bessel l x - sea_horner 26 l n offset 0| ≤ 1e-31
  · have taylor := (isSlow_bessel l).abs_sub_sum_le 26 (n + 0.5) offset
    --> taylor : |besselSlope 0 l (↑n + 0.5 + offset) - ∑ k ∈ range 26, besselSlope k l (↑n + 0.5) / ↑k ! * offset ^ k| ≤ |offset| ^ 26 / ↑26!
    have : (n : ℝ) < 2000 := mod_cast (lt_min_iff.1 h.1).2
    simp only [sea_horner_eq, sea_taylor_eq, zero_mul, add_zero]
    --> ⊢ (1 + x) * |bessel l x - ∑ x ∈ range 26, besselSlope x l (↑n + 0.5) / ↑x ! * offset ^ x| ≤ 1e-31
    grw [add_sub_cancel, h.2, besselSlope] at taylor
    --> taylor : |bessel l x - ∑ k ∈ range 26, besselSlope k l (↑n + 0.5) / ↑k ! * offset ^ k| ≤ 0.5 ^ 26 / ↑26!
    grw [taylor, show x ≤ 2001 by grind]
    --> ⊢ (1 + 2001) * (0.5 ^ 26 / ↑26!) ≤ 1e-31
    norm_num
  --> h : ¬(n < min sea_cell_count 2000 ∧ |offset| ≤ 0.5)  ⊢ (1 + x) * |bessel l x - up_bessel l x| ≤ 1e-31
  · norm_num [up_bessel_eq hx]

/-- The recurrence for the odd degrees hardly adds to the error. -/
theorem abs_gridBessel_sub_le {q r : ℝ} (pos : 0 < q * r) (l : ℕ) :
    |bessel l (q * r) - gridBessel l q r| ≤ 1e-31 := by
  have near := abs_bessel_sub_le pos (sea_rough q * sea_rough r)
  --> near : ∀ (l : ℕ), (1 + q * r) * |bessel l (q * r) - sea_bessel l (q * r) (sea_rough q * sea_rough r)| ≤ 1e-31
  rw [gridBessel]
  --> ⊢ |bessel l (q * r) - if l % 2 = 0 then (fun l => sea_bessel l (q * r) (sea_rough q * sea_rough r)) l else q * r * ((fun l => sea_bessel l (q * r) (sea_rough q * sea_rough r)) (l - 1) + (fun l => sea_bessel l (q * r) (sea_rough q * sea_rough r)) (l + 1)) / (2 * ↑l + 1)| ≤ 1e-31
  split_ifs with even
  --> even : l % 2 = 0
  --> ⊢ |bessel l (q * r) - (fun l => sea_bessel l (q * r) (sea_rough q * sea_rough r)) l| ≤ 1e-31
  · exact (le_mul_of_one_le_left (abs_nonneg _) (by linarith)).trans (near l)
  --> even : ¬l % 2 = 0  ⊢ |bessel l (q * r) - …| ≤ 1e-31
  obtain ⟨l, rfl⟩ := l.exists_eq_add_one_of_ne_zero (by omega)
  --> even : ¬(l + 1) % 2 = 0
  --> ⊢ |bessel (l + 1) (q * r) - q * r * (… (l + 1 - 1) + … (l + 1 + 1)) / (2 * ↑(l + 1) + 1)| ≤ 1e-31
  rw [show 2 * (l + 1 : ℕ) + 1 = (2 * l + 3 : ℝ) by push_cast; ring, sub_div' (by positivity),
    mul_comm, ← bessel_recurrence, ← mul_sub, add_sub_add_comm, l.add_sub_cancel]
  --> ⊢ |q * r * (bessel l (q * r) - … l + (bessel (l + 2) (q * r) - …)) / (2 * ↑l + 3)| ≤ 1e-31
  grw [abs_div, abs_mul, abs_add_le, show |q * r| ≤ 1 + q * r by grind, mul_add, near, near,
    ← le_abs_self, ← l.zero_le]
  --> ⊢ (1e-31 + 1e-31) / (2 * ↑0 + 3) ≤ 1e-31
  norm_num

end Jellium.Sharp.Sea

end Jellium.Upper.Sharp.Sea.Bessel

section Jellium.Upper.Sharp.Sea.Cubature

/-!
# Gauss's rule for meridians and diameters

Our integrands are even, so we only need the positive nodes. The checker tests them on sines of
the polar angle, and the error for an analytic function follows from its sine series.

`HasExpType η N M f` says that `f` is analytic for `|Im z| < η`, and at most `M exp (N |Im z|)`
there. For the radius we first substitute an arcsine, which spreads the nodes almost evenly. The
main statements are `IsGauss.norm_sub_le` and `IsGrid.norm_sub_le`.
-/

open MeasureTheory Real Finset Numerics Jellium.Math
open scoped Shortcuts

noncomputable section

namespace Jellium.Sharp.Sea

/-- Rule `q` integrates the even Chebyshev polynomials of the second kind, as Gauss's does. -/
def IsGauss (q : ℕ) : Prop :=
  0 < sea_rule_size q ∧
  (∀ i < sea_rule_size q, 0 < sea_rule_node q i ∧ sea_rule_node q i < 1 ∧ 0 < sea_rule_weight q i) ∧
  ∑ i ∈ range (sea_rule_size q), sea_rule_arc q i ≤ 2 ∧
  ∀ k < 2 * sea_rule_size q, |sea_rule_moment q k| ≤ 1e-32

theorem IsGauss.size_pos {q : ℕ} (h : IsGauss q) : 0 < sea_rule_size q := h.1

theorem IsGauss.nodes_mem {q : ℕ} (h : IsGauss q) :
    ∀ i < sea_rule_size q,
      0 < sea_rule_node q i ∧ sea_rule_node q i < 1 ∧ 0 < sea_rule_weight q i := h.2.1

theorem IsGauss.arcs_le {q : ℕ} (h : IsGauss q) :
    ∑ i ∈ range (sea_rule_size q), sea_rule_arc q i ≤ 2 := h.2.2.1

theorem IsGauss.moments_le {q : ℕ} (h : IsGauss q) :
    ∀ k < 2 * sea_rule_size q, |sea_rule_moment q k| ≤ 1e-32 := h.2.2.2

/-- The error of rule `q`, for an integral over an angle from 0 to `π`. -/
def arcDefect (q : ℕ) (f : ℝ → ℂ) : ℂ :=
  (∫ θ in 0..π, f θ) - ∑ i ∈ range (sea_rule_size q),
    sea_rule_arc q i * (f (sea_rule_angle q i) + f (π - sea_rule_angle q i))

/-- The approximation of rule `q` to the mean over `[-1, 1]`. -/
def gaussMean (q : ℕ) (f : ℝ → ℂ) : ℂ :=
  ∑ i ∈ range (sea_rule_size q),
    sea_rule_weight q i * ((f (sea_rule_node q i) + f (-sea_rule_node q i)) / 2)

/-- Grid `g` has sound rules for its radii and for the wave numbers of its panels. -/
def IsGrid (g : ℕ) : Prop :=
  0 < sea_extent g ∧ 0 < sea_grid_panels g ∧
  ∀ c < sea_grid_panels g, IsGauss (sea_grid_rule g c) ∧ 0 < sea_grid_eta g c

theorem IsGrid.extent_pos {g : ℕ} (h : IsGrid g) : 0 < sea_extent g := h.1

theorem IsGrid.panels_pos {g : ℕ} (h : IsGrid g) : 0 < sea_grid_panels g := h.2.1

theorem IsGrid.rules {g : ℕ} (h : IsGrid g) :
    ∀ c < sea_grid_panels g, IsGauss (sea_grid_rule g c) ∧ 0 < sea_grid_eta g c := h.2.2

variable {q g i : ℕ} {η B N M : ℝ} {f : ℝ → ℂ}

theorem sea_sinh_eq : sea_sinh = sinh := funext fun x => (sinh_eq x).symm

namespace IsGauss

variable (h : IsGauss q)
include h

theorem weight_pos (hi : i ∈ range (sea_rule_size q)) : 0 < sea_rule_weight q i :=
  (h.nodes_mem i (mem_range.1 hi)).2.2

theorem angle_spec (hi : i ∈ range (sea_rule_size q)) :
    cos (sea_rule_angle q i) = sea_rule_node q i ∧ 0 < sin (sea_rule_angle q i) :=
  have ⟨_, lt, _⟩ := h.nodes_mem i (mem_range.1 hi)
  ⟨cos_arccos (by linarith) lt.le,
    sin_pos_of_pos_of_lt_pi (arccos_pos.2 lt) (arccos_lt_pi.2 (by linarith))⟩

theorem node_mem (hi : i ∈ range (sea_rule_size q)) : sea_rule_node q i ∈ Set.Icc (-1) 1 :=
  (h.angle_spec hi).1 ▸ cos_mem_Icc _

theorem sum_weight_le : ∑ i ∈ range (sea_rule_size q), sea_rule_weight q i ≤ 2 :=
  (sum_le_sum fun _ hi => le_div_self (h.weight_pos hi).le (h.angle_spec hi).2 (sin_le_one _)).trans
    h.arcs_le

/-- The rule at most doubles an error in the values. -/
theorem norm_gaussMean_sub_le {f' : ℝ → ℂ} (near : ∀ x ∈ Set.Ioo (-1) 1, ‖f x - f' x‖ ≤ M) :
    ‖gaussMean q f - gaussMean q f'‖ ≤ 2 * M := by
  have := (norm_nonneg _).trans (near 0 (by simp))
  --> this : 0 ≤ M
  grw [← h.sum_weight_le, sum_mul, gaussMean, gaussMean, ← sum_sub_distrib]
  --> ⊢ ‖∑ x ∈ range (sea_rule_size q), (↑(sea_rule_weight q x) * ((f (sea_rule_node q x) + f (-sea_rule_node q x)) / 2) - ↑(sea_rule_weight q x) * ((f' (sea_rule_node q x) + f' (-sea_rule_node q x)) / 2))‖ ≤ ∑ i ∈ range (sea_rule_size q), sea_rule_weight q i * M
  refine norm_sum_le_of_le _ fun i hi => ?_
  --> i : ℕ;  hi : i ∈ range (sea_rule_size q)
  --> ⊢ ‖↑(sea_rule_weight q i) * ((f (sea_rule_node q i) + f (-sea_rule_node q i)) / 2) - ↑(sea_rule_weight q i) * ((f' (sea_rule_node q i) + f' (-sea_rule_node q i)) / 2)‖ ≤ sea_rule_weight q i * M
  obtain ⟨_, _, pos⟩ := h.nodes_mem i (mem_range.1 hi)
  --> left✝¹ : 0 < sea_rule_node q i;  left✝ : sea_rule_node q i < 1;  pos : 0 < sea_rule_weight q i
  grw [← mul_sub, ← sub_div, add_sub_add_comm, norm_mul, norm_div, norm_add_le, near _ (by grind),
    near _ (by grind)]
  --> ⊢ ‖↑(sea_rule_weight q i)‖ * ((M + M) / ‖2‖) ≤ sea_rule_weight q i * M
  simp [abs_of_pos pos]

theorem abs_moment_le {k : ℕ} (hk : 2 ≤ k) : |sea_rule_moment q k| ≤ 2.25 := by
  have term (i) (hi : i ∈ range (sea_rule_size q)) (θ) :
      |sea_rule_arc q i * sin θ| ≤ sea_rule_arc q i := by
    grw [abs_mul, abs_sin_le_one, mul_one]
    --> ⊢ |sea_rule_arc q i| ≤ sea_rule_arc q i
    exact (abs_of_pos (div_pos (h.weight_pos hi) (h.angle_spec hi).2)).le
  grw [sea_rule_moment, abs_sub, abs_sum_le_sum_abs, sum_le_sum fun i hi => term i hi _, h.arcs_le,
    abs_of_pos (by positivity), ← hk]
  --> ⊢ 1 / (2 * ↑2 + 1) + 2 ≤ 2.25
  norm_num

/-- The rule is exact for the slow sines, up to the rounding of its nodes. For the fast ones a crude
bound will do, since their coefficients are tiny. -/
theorem norm_arcDefect_sin (k : ℕ) :
    ‖arcDefect q fun θ => sin ((k + 1 : ℕ) * θ)‖ ≤
      if k < 4 * sea_rule_size q then 2e-32 else 4.5 := by
  have e : (arcDefect q fun θ => sin ((k + 1 : ℕ) * θ)) =
      (if k % 2 = 0 then 2 * sea_rule_moment q (k / 2) else 0 : ℝ) := by
    simp only [arcDefect, intervalIntegral.integral_ofReal, mul_sub, sin_nat_mul_pi_sub,
      intervalIntegral.integral_comp_mul_left sin (Nat.cast_ne_zero.2 k.succ_ne_zero), integral_sin,
      cos_nat_mul_pi]
    --> ⊢ ↑((↑k.succ)⁻¹ • (cos (↑k.succ * 0) - (-1) ^ k.succ)) - ∑ x ∈ range (sea_rule_size q), ↑(sea_rule_arc q x) * (↑(sin (↑(k + 1) * sea_rule_angle q x)) + ↑(-((-1) ^ (k + 1) * sin (↑(k + 1) * sea_rule_angle q x)))) = …
    obtain ⟨j, rfl | rfl⟩ := k.even_or_odd'
    --> j : ℕ
    --> ⊢ ↑((↑(2 * j).succ)⁻¹ • (cos (↑(2 * j).succ * 0) - (-1) ^ (2 * j).succ)) - ∑ x ∈ range (sea_rule_size q), ↑(sea_rule_arc q x) * (↑(sin (↑(2 * j + 1) * sea_rule_angle q x)) + ↑(-((-1) ^ (2 * j + 1) * sin (↑(2 * j + 1) * sea_rule_angle q x)))) = ↑(if 2 * j % 2 = 0 then 2 * sea_rule_moment q (2 * j / 2) else 0)
    · simp [sea_rule_moment, pow_succ, mul_add, sum_add_distrib]; /-> ⊢ (2 * ↑j + 1)⁻¹ + (2 * ↑j + 1)⁻¹ - (∑ x ∈ range (sea_rule_size q), ↑(sea_rule_arc q x) * Complex.sin ((2 * ↑j + 1) * ↑(sea_rule_angle q x)) + ∑ x ∈ range (sea_rule_size q), ↑(sea_rule_arc q x) * Complex.sin ((2 * ↑j + 1) * ↑(sea_rule_angle q x))) = 2 * ((2 * ↑j + 1)⁻¹ - ∑ x ∈ range (sea_rule_size q), ↑(sea_rule_arc q x) * Complex.sin ((2 * ↑j + 1) * ↑(sea_rule_angle q x))) -/ ring
    --> j : ℕ
    --> ⊢ ↑((↑(2 * j + 1).succ)⁻¹ • (cos (↑(2 * j + 1).succ * 0) - (-1) ^ (2 * j + 1).succ)) - ∑ x ∈ range (sea_rule_size q), ↑(sea_rule_arc q x) * (↑(sin (↑(2 * j + 1 + 1) * sea_rule_angle q x)) + ↑(-((-1) ^ (2 * j + 1 + 1) * sin (↑(2 * j + 1 + 1) * sea_rule_angle q x)))) = ↑(if (2 * j + 1) % 2 = 0 then 2 * sea_rule_moment q ((2 * j + 1) / 2) else 0)
    · simp [pow_succ]
  have := h.abs_moment_le (k := k / 2)
  --> this : 2 ≤ k / 2 → |sea_rule_moment q (k / 2)| ≤ 2.25
  have := And.intro h.size_pos (h.moments_le (k / 2))
  --> this : 0 < sea_rule_size q ∧ (k / 2 < 2 * sea_rule_size q → |sea_rule_moment q (k / 2)| ≤ 1e-32)
  rw [e, Complex.norm_real, norm_eq_abs]
  --> ⊢ |if k % 2 = 0 then 2 * sea_rule_moment q (k / 2) else 0| ≤ if k < 4 * sea_rule_size q then 2e-32 else 4.5
  grind

/-- The error for an odd and periodic function, from its sine series. -/
theorem norm_arcDefect_le (hf : HasExpType η (N + 1) M f) (hN : 0 ≤ N) (odd : ∀ θ, f (-θ) = -f θ)
    (hp : f.Periodic (2 * π)) : ‖arcDefect q f / 2‖ ≤ M * sea_rule_error q η N := by
  obtain ⟨a, ha, series⟩ := hf.exists_sine_series hN odd hp
  -- The error is linear, so we may take it term by term.
  --> a : ℕ → ℂ;  ha : ∀ (n : ℕ), ‖a n‖ ≤ 2 * M ∧ ‖a n‖ ≤ 2 * (M * rexp (N * η)) * rexp (-(η * ↑n))
  --> series : ∀ (θ : ℝ), HasSum (fun n => a n * ↑(sin (↑(n + 1) * θ))) (f θ)
  have total :
      HasSum (fun n => a n * arcDefect q fun θ => sin ((n + 1 : ℕ) * θ)) (arcDefect q f) := by
    simp only [arcDefect, mul_sub (a _), mul_sum, mul_left_comm (a _), mul_add (a _),
      ← intervalIntegral.integral_const_mul]
    --> ⊢ HasSum (fun n => (∫ (x : ℝ) in 0..π, a n * ↑(sin (↑(n + 1) * x))) - ∑ x ∈ range (sea_rule_size q), ↑(sea_rule_arc q x) * (a n * ↑(sin (↑(n + 1) * sea_rule_angle q x)) + a n * ↑(sin (↑(n + 1) * (π - sea_rule_angle q x))))) ((∫ (θ : ℝ) in 0..π, f θ) - ∑ i ∈ range (sea_rule_size q), ↑(sea_rule_arc q i) * (f (sea_rule_angle q i) + f (π - sea_rule_angle q i)))
    exact .sub (intervalIntegral.hasSum_integral_of_dominated_convergence (fun n _ => ‖a n‖ * 1)
        (fun n => by fun_prop) (fun n => .of_forall fun _ _ =>
          norm_mul_le_of_le le_rfl ((Complex.norm_real _).trans_le (abs_sin_le_one _)))
        (.of_forall fun _ _ =>
          (norm_tsum_sub_le_geomTail (N := 0) hf.pos fun n _ => (ha n).2).1.norm.mul_right _)
        intervalIntegrable_const (.of_forall fun _ _ => series _))
      (hasSum_sum fun _ _ => ((series _).add (series _)).mul_left _)
  -- The fast sines have geometrically small coefficients, and the slow ones have tiny errors.
  have high := (norm_tsum_sub_le_geomTail (N := 4 * sea_rule_size q) hf.pos fun n hn =>
    (norm_mul_le_of_le (ha n).2
      ((h.norm_arcDefect_sin n).trans_eq (ite_eq_right hn.not_gt))).trans_eq (mul_right_comm ..)).2
  --> high : ‖(∑' (n : ℕ), a n * arcDefect q fun θ => ↑(sin (↑(n + 1) * θ))) - ∑ n ∈ range (4 * sea_rule_size q), a n * arcDefect q fun θ => ↑(sin (↑(n + 1) * θ))‖ ≤ 2 * (M * rexp (N * η)) * 4.5 * geomTail η (4 * sea_rule_size q)
  have := norm_add_le_of_le high (norm_sum_le_of_le _ fun n hn =>
    norm_mul_le_of_le (ha n).1 ((h.norm_arcDefect_sin n).trans_eq (ite_eq_left (mem_range.1 hn))))
  --> this : ‖((∑' (n : ℕ), a n * arcDefect q fun θ => ↑(sin (↑(n + 1) * θ))) - ∑ n ∈ range (4 * sea_rule_size q), a n * arcDefect q fun θ => ↑(sin (↑(n + 1) * θ))) + ∑ b ∈ range (4 * sea_rule_size q), a b * arcDefect q fun θ => ↑(sin (↑(b + 1) * θ))‖ ≤ 2 * (M * rexp (N * η)) * 4.5 * geomTail η (4 * sea_rule_size q) + ∑ b ∈ range (4 * sea_rule_size q), 2 * M * 2e-32
  rw [sub_add_cancel, total.tsum_eq, sum_const, card_range, geomTail] at this
  --> this : ‖arcDefect q f‖ ≤ 2 * (M * rexp (N * η)) * 4.5 * (rexp (-η) ^ (4 * sea_rule_size q) / (1 - rexp (-η))) + (4 * sea_rule_size q) • (2 * M * 2e-32)
  rw [norm_div, Complex.norm_two, sea_rule_error]
  --> ⊢ ‖arcDefect q f‖ / 2 ≤ M * (8e-32 * ↑(sea_rule_size q) + 4.5 * (rexp (N * η) * (rexp (-η) ^ (4 * sea_rule_size q) / (1 - rexp (-η)))))
  linear_combination this / 2

/-- The error of a mean, from the growth of the integrand after we substitute a cosine for
the variable. -/
theorem norm_sub_le_of_sin (hf : HasExpType η (N + 1) M fun θ => f (cos θ) * sin θ) (hN : 0 ≤ N) :
    ‖∫ c, f c ∂heightMeasure - gaussMean q f‖ ≤ M * sea_rule_error q η N := by
  refine le_of_eq_of_le (congrArg _ ?_) (h.norm_arcDefect_le hf hN (by simp) (by simp))
  --> ⊢ ∫ (c : ℝ), f c ∂heightMeasure - gaussMean q f = (arcDefect q fun θ => f (cos θ) * ↑(sin θ)) / 2
  rw [arcDefect, sub_div, sum_div, integral_height, intervalIntegral.integral_symm, ← cos_pi,
    ← cos_zero, ← intervalIntegral.integral_deriv_smul_comp_of_deriv_nonpos continuousOn_cos
      (fun θ _ => hasDerivAt_cos θ) (by simp +contextual [pi_pos, le_of_lt, sin_pos_of_mem_Ioo])]
  --> ⊢ (-∫ (x : ℝ) in 0..π, -sin x • (f ∘ cos) x) / 2 - gaussMean q f = (∫ (θ : ℝ) in 0..π, f (cos θ) * ↑(sin θ)) / 2 - ∑ i ∈ range (sea_rule_size q), ↑(sea_rule_arc q i) * (f (cos (sea_rule_angle q i)) * ↑(sin (sea_rule_angle q i)) + f (cos (π - sea_rule_angle q i)) * ↑(sin (π - sea_rule_angle q i))) / 2
  refine congrArg₂ _ (by simp [mul_comm]) (sum_congr rfl fun i hi => ?_)
  --> i : ℕ;  hi : i ∈ range (sea_rule_size q)
  --> ⊢ ↑(sea_rule_weight q i) * ((f (sea_rule_node q i) + f (-sea_rule_node q i)) / 2) = …
  have := Complex.ofReal_ne_zero.2 (h.angle_spec hi).2.ne'
  --> this : ↑(sin (sea_rule_angle q i)) ≠ 0
  simp only [sin_pi_sub, cos_pi_sub, sea_rule_arc, Complex.ofReal_div, h.angle_spec hi]
  --> ⊢ … = ↑(sea_rule_weight q i) / ↑(sin (sea_rule_angle q i)) * (f (sea_rule_node q i) * ↑(sin (sea_rule_angle q i)) + f (-sea_rule_node q i) * ↑(sin (sea_rule_angle q i))) / 2
  field

/-- **The error of Gauss's rule**, from the growth in an ellipse. -/
theorem norm_sub_le (hf : HasExpType η N M fun θ => f (cos θ)) (hN : 0 ≤ N) :
    ‖∫ c, f c ∂heightMeasure - gaussMean q f‖ ≤ M * sea_rule_error q η N :=
  h.norm_sub_le_of_sin (mul_one M ▸ hf.mul (hasExpType_sin hf.pos)) hN

end IsGauss

/-! ### The radii of a ball -/

theorem bend_spec (g : ℕ) : 0 < sea_bend g ∧ sea_bend g ^ 2 * cosh (2 * sea_grid_eta g 0) = 1 := by
  have (x : ℝ) : 1 + 2 * sinh x ^ 2 = cosh (2 * x) := by rw [cosh_two_mul, cosh_sq]; /-> ⊢ 1 + 2 * sinh x ^ 2 = sinh x ^ 2 + 1 + sinh x ^ 2 -/ ring
  simp [sea_bend, sea_sinh_eq, this, cosh_pos, le_of_lt, ne_of_gt]

theorem pace_mul (g : ℕ) : sea_pace g * arcsin (sea_bend g) = sea_extent g :=
  div_mul_cancel₀ _ (arcsin_pos.2 (bend_spec g).1).ne'

namespace IsGrid

variable (h : IsGrid g)
include h

theorem radial : IsGauss (sea_grid_rule g 0) ∧ 0 < sea_grid_eta g 0 := h.rules 0 h.panels_pos

theorem pace_pos : 0 < sea_pace g := div_pos h.extent_pos (arcsin_pos.2 (bend_spec g).1)

theorem strip_pos : 0 < sea_strip g := mul_pos h.pace_pos h.radial.2

theorem layer_nonneg (hi : i ∈ range (sea_radii g)) : 0 ≤ sea_layer g i := by
  obtain ⟨_, _, _, -⟩ := And.intro h.pace_pos (And.intro (h.radial.1.weight_pos hi) (bend_spec g))
  --> left✝² : 0 < sea_pace g;  left✝¹ : 0 < sea_rule_weight (sea_grid_rule g 0) i;  left✝ : 0 < sea_bend g
  simp only [sea_layer]; /-> ⊢ 0 ≤ 2 / (3 * π) * (sea_pace g * (sea_bend g / √(1 - (sea_bend g * sea_rule_node (sea_grid_rule g 0) i) ^ 2)) * sea_rule_weight (sea_grid_rule g 0) i * sea_radius g i ^ 2) -/ positivity

theorem abs_zigzag_le (θ : ℝ) : |sea_pace g * arcsin (sea_bend g * cos θ)| ≤ sea_extent g := by
  obtain ⟨_, _, -⟩ := And.intro h.pace_pos (bend_spec g)
  --> left✝¹ : 0 < sea_pace g;  left✝ : 0 < sea_bend g
  rw [← pace_mul, abs_le, ← mul_neg, ← arcsin_neg]
  --> ⊢ sea_pace g * arcsin (-sea_bend g) ≤ … ∧ sea_pace g * arcsin (sea_bend g * cos θ) ≤ sea_pace g * arcsin (sea_bend g)
  constructor <;> gcongr <;> nlinarith [neg_one_le_cos θ, cos_le_one θ]

theorem radius_spec (hi : i ∈ range (sea_radii g)) :
    0 < sea_radius g i ∧ |sea_radius g i| ≤ sea_extent g :=
  ⟨mul_pos h.pace_pos
      (arcsin_pos.2 (mul_pos (bend_spec g).1 (h.radial.1.2.1 i (mem_range.1 hi)).1)),
    by rw [sea_radius, ← (h.radial.1.angle_spec hi).1]; /-> ⊢ |sea_pace g * arcsin (sea_bend g * cos (sea_rule_angle (sea_grid_rule g 0) i))| ≤ sea_extent g -/ exact h.abs_zigzag_le _⟩

/-- **The error of the radial rule**, from the growth in a strip. -/
theorem norm_sub_le (hf : HasExpType (sea_strip g) B M f) (hB : 0 ≤ B) (even : ∀ r, f (-r) = f r) :
    ‖(2 / (3 * π) : ℝ) * (∫ r in 0..sea_extent g, r ^ 2 * f r) -
        ∑ i ∈ range (sea_radii g), sea_layer g i * f (sea_radius g i)‖ ≤
      M * sea_ball_error g B := by
  let p (t : ℝ) := sea_pace g * arcsin (sea_bend g * t)
  let w (t : ℝ) := sea_pace g * (sea_bend g / √(1 - (sea_bend g * t) ^ 2))
  obtain ⟨pace, bend, tight⟩ := And.intro h.pace_pos (bend_spec g)
  --> pace : 0 < sea_pace g;  bend : 0 < sea_bend g
  --> tight : sea_bend g ^ 2 * cosh (2 * sea_grid_eta g 0) = 1
  have rule := h.radial.1.norm_sub_le_of_sin (f := fun t => w t • (p t ^ 2 * f (p t)))
    (((hf.comp_zigzag hB pace h.radial.2 tight h.abs_zigzag_le).mono (by simp) le_rfl).congr
      fun θ => by rw [Complex.real_smul, Complex.ofReal_mul _ (sin θ)]; /-> θ : ℝ  ⊢ ↑(sea_pace g * arcsin (sea_bend g * cos θ)) ^ 2 * f (sea_pace g * arcsin (sea_bend g * cos θ)) * (↑(sea_pace g * (sea_bend g / √(1 - (sea_bend g * cos θ) ^ 2))) * ↑(sin θ)) = ↑(w (cos θ)) * (↑(p (cos θ)) ^ 2 * f (p (cos θ))) * ↑(sin θ) -/ ring)
    (mul_nonneg hB pace.le)
  --> rule : ‖∫ (c : ℝ), w c • (↑(p c) ^ 2 * f (p c)) ∂heightMeasure - gaussMean (sea_grid_rule g 0) fun t => w t • (↑(p t) ^ 2 * f (p t))‖ ≤ (sea_extent g + sea_pace g * sea_grid_eta g 0) ^ 2 * M * sea_pace g * sea_rule_error (sea_grid_rule g 0) (sea_grid_eta g 0) (B * sea_pace g)
  have lt : |sea_bend g| < 1 := by simpa using (norm_bent_lt (z := 0) tight (by simp [h.radial])).2
  have diameter := intervalIntegral.integral_deriv_smul_comp_of_deriv_nonneg (f := p) (f' := w)
    (g := fun r : ℝ => r ^ 2 * f r) (a := -1) (b := 1) (by fun_prop) (fun t ht =>
      (hasDerivAt_arcsin_mul (by grw [abs_mul, show |t| ≤ 1 by grind]; simpa)).const_mul _)
    fun _ _ => by positivity
  --> diameter : ∫ (x : ℝ) in -1..1, w x • ((fun r => ↑r ^ 2 * f r) ∘ p) x = ∫ (u : ℝ) in p (-1)..p 1, ↑u ^ 2 * f u
  have := hf.continuous
  --> this : Continuous f
  refine le_of_eq_of_le (congrArg _ ?_) ((norm_mul_le_of_le
    (Complex.norm_of_nonneg (r := 2 / (3 * π)) (by positivity)).le rule).trans_eq
    (by rw [sea_ball_error, sea_strip]; /-> ⊢ 2 / (3 * π) * ((sea_extent g + sea_pace g * sea_grid_eta g 0) ^ 2 * M * sea_pace g * sea_rule_error (sea_grid_rule g 0) (sea_grid_eta g 0) (B * sea_pace g)) = M * (2 / (3 * π) * ((sea_extent g + sea_pace g * sea_grid_eta g 0) ^ 2 * sea_pace g) * sea_rule_error (sea_grid_rule g 0) (sea_grid_eta g 0) (B * sea_pace g)) -/ ring))
  --> ⊢ … = ↑(2 / (3 * π)) * (∫ (c : ℝ), w c • (↑(p c) ^ 2 * f (p c)) ∂heightMeasure - gaussMean (sea_grid_rule g 0) fun t => w t • (↑(p t) ^ 2 * f (p t)))
  rw [mul_sub, gaussMean, mul_sum, integral_height]
  refine congrArg₂ _ (congrArg _ (.trans ?_ (congrArg (· / 2) diameter.symm)))
    (sum_congr rfl fun i _ => by simp [p, w, even, sea_layer, sea_radius]; /-> i : ℕ;  x✝ : i ∈ range (sea_rule_size (sea_grid_rule g 0))  ⊢ (long) -/ ring)
  -- A diameter consists of two radii.
  --> ⊢ ∫ (r : ℝ) in 0..sea_extent g, ↑r ^ 2 * f r = (∫ (u : ℝ) in p (-1)..p 1, ↑u ^ 2 * f u) / 2
  rw [← intervalIntegral.integral_add_adjacent_intervals (a := p (-1)) (b := -0),
    show p (-1) = -p 1 by simp [p], ← intervalIntegral.integral_comp_neg]
  --> ⊢ … = ((∫ (x : ℝ) in 0..p 1, ↑(-x) ^ 2 * f (-x)) + ∫ (x : ℝ) in -0..p 1, ↑x ^ 2 * f x) / 2
  · simp [p, even, pace_mul]
  --> ⊢ IntervalIntegrable (fun u => ↑u ^ 2 * f u) volume (p (-1)) (-0)
  all_goals exact Continuous.intervalIntegrable (by fun_prop) _ _

end IsGrid

end Jellium.Sharp.Sea

end

end Jellium.Upper.Sharp.Sea.Cubature

section Jellium.Upper.Sharp.Sea.Sampled

/-!
# Integrals over a ball, from one quadrant of a meridian

The checker integrates polynomials in kicks and tables. All that the error depends on is inherited
by sums and products: the symmetries, the growth along diameters and meridians, and the errors of
the values that the checker has.

`Sampled` collects these facts, and the main statement is `Sampled.norm_integral_sub_le`.
-/

open MeasureTheory Real Finset Metric Numerics Jellium.Math Jellium.Kick
open Jellium.Growth (ν ν_eq)
open scoped Shortcuts ComplexConjugate

noncomputable section

namespace Jellium.Sharp.Sea

/-- A great circle through the poles. -/
def meridian (θ : ℝ) : Space := !₂[sin θ, 0, cos θ]

/-- `f` has the order `m`. It grows like `M` times a wave of momentum `B` in the strip of grid `g`,
and like one of degree `N` up to the imaginary angle `η`. On the grid's meridians, it is within
`M' - M` of the numbers `v`. -/
structure Sampled (g : ℕ) (η : ℝ) (m : ℤ) (B N : ℕ) (M M' : ℝ) (f : Space → ℂ) (v : ℕ → ℝ → ℂ) :
    Prop where
  continuous : Continuous f
  turn (r φ : ℝ) : ∀ c ∈ Set.Icc (-1) 1, f (r • direction c φ) = f (r • direction c 0) * cis (m * φ)
  /-- On the meridian, changing the sign of the radius conjugates `f`. -/
  flip (r : ℝ) : ∀ c ∈ Set.Icc (-1) 1, f (-r • direction c 0) = conj (f (r • direction c 0))
  line (ω : Dir) : HasExpType (sea_strip g) B M fun r => f (r • ω)
  circle (r : ℝ) : HasExpType η N M fun θ => f (r • meridian θ)
  near : ∀ i ∈ range (sea_radii g), ∀ c ∈ Set.Icc (-1) 1,
    ‖f (sea_radius g i • direction c 0) - v i c‖ ≤ M' - M

/-- The sum over the radii of grid `g` and the heights of rule `q`. -/
def gridSum (g q : ℕ) (v : ℕ → ℝ → ℂ) : ℝ :=
  ∑ i ∈ range (sea_radii g), sea_layer g i *
    ∑ b ∈ range (sea_rule_size q), sea_rule_weight q b * (v i (sea_rule_node q b)).re

variable {g q B N B' N' : ℕ} {m m' : ℤ} {η M M' L L' R : ℝ} {f f' : Space → ℂ} {v w : ℕ → ℝ → ℂ}

theorem exists_meridian_eq (θ : ℝ) : ∃ φ, meridian θ = direction (cos θ) φ := by
  rcases abs_choice (sin θ) with h | h <;> [use 0; use π] <;>
    simp [meridian, direction, ← abs_sin_eq_sqrt_one_sub_cos_sq, h]

theorem norm_meridian (θ : ℝ) : ‖meridian θ‖ = 1 :=
  have ⟨φ, e⟩ := exists_meridian_eq θ
  e ▸ norm_direction (cos_mem_Icc θ) φ

theorem integrableOn_ball (hf : Continuous f := by fun_prop) : IntegrableOn f (ball 0 R) :=
  (hf.continuousOn.integrableOn_compact (isCompact_closedBall 0 R)).mono_set ball_subset_closedBall

/-- An integral over the electrons in a ball, in polar coordinates. -/
theorem integral_ball_polar (hf : Continuous f) (hR : 0 ≤ R) :
    ν * ∫ z in ball 0 R, f z = (2 / (3 * π) : ℝ) * ∫ r in 0..R, r ^ 2 * ∫ n, f (r • n) ∂𝕊 := by
  rw [← integral_indicator measurableSet_ball,
    (integral_polar ((integrableOn_ball hf).integrable_indicator measurableSet_ball)).2,
    intervalIntegral.integral_of_le hR, integral_Ioc_eq_integral_Ioo, ← Set.Ioi_inter_Iio,
    ← setIntegral_indicator measurableSet_Iio, Complex.real_smul, ← mul_assoc]
  --> ⊢ ↑ν * ↑(4 * π) * ∫ (r : ℝ) in Set.Ioi 0, r ^ 2 • ∫ (n : Dir), (ball 0 R).indicator f (r • ↑n) ∂𝕊 = ↑(2 / (3 * π)) * ∫ (x : ℝ) in Set.Ioi 0, (Set.Iio R).indicator (fun t => ↑t ^ 2 * ∫ (n : Dir), f (t • ↑n) ∂𝕊) x ∂volume
  refine congrArg₂ _ (by push_cast [ν_eq]; /-> ⊢ 1 / (6 * ↑π ^ 2) * (4 * ↑π) = 2 / (3 * ↑π) -/ field)
    (setIntegral_congr_fun measurableSet_Ioi fun r hr => ?_)
  --> r : ℝ;  hr : r ∈ Set.Ioi 0  ⊢ … = (Set.Iio R).indicator … r
  by_cases h : r < R <;> simp [h, norm_smul_of_nonneg (le_of_lt hr)]

namespace Sampled

section

variable (h : Sampled g η m B N M M' f v)
include h

theorem norm_le (z : Space) : ‖f z‖ ≤ M :=
  have ⟨ω, e⟩ := exists_dir z
  e ▸ (h.line ω).norm_le _

/-- A real constant. The hypothesis about `f` only shows that the strips aren't empty. -/
theorem const (a : ℝ) (hm : m' = 0 ∨ a = 0) :
    Sampled g η m' 0 0 |a| |a| (fun _ => a) fun _ _ => a :=
  ⟨continuous_const, by rcases hm with rfl | rfl <;> simp, by simp,
    fun ω => mod_cast HasExpType.const (h.line ω).pos (Complex.norm_real a).le,
    fun r => mod_cast HasExpType.const (h.circle r).pos (Complex.norm_real a).le, by simp⟩

theorem mono (hm : m = m' := by omega) (hB : B ≤ B' := by omega) (hN : N ≤ N' := by omega)
    (e : M = L := by ring) (e' : M' = L' := by ring) : Sampled g η m' B' N' L L' f v := by
  subst hm e e'
  --> ⊢ Sampled g η m B' N' M M' f v
  exact ⟨h.continuous, h.turn, h.flip, fun ω => (h.line ω).mono (mod_cast hB) le_rfl,
    fun r => (h.circle r).mono (mod_cast hN) le_rfl, h.near⟩

theorem conjugate : Sampled g η (-m) B N M M' (fun z => conj (f z)) fun i b => conj (v i b) :=
  ⟨h.continuous.star, fun r φ c hc => by simp [h.turn r φ c hc, conj_cis],
    fun r c hc => congrArg _ (h.flip r c hc), fun ω => (h.line ω).conjugate,
    fun r => (h.circle r).conjugate, by simpa only [← map_sub, Complex.norm_conj] using h.near⟩

/-- The samples of a sum are the sums of the samples. -/
theorem add (h' : Sampled g η m B' N' L L' f' w) :
    Sampled g η m (max B B') (max N N') (M + L) (M' + L') (fun z => f z + f' z)
      fun i b => v i b + w i b :=
  ⟨h.continuous.add h'.continuous,
    fun r φ c hc => by rw [h.turn r φ c hc, h'.turn r φ c hc, add_mul],
    fun r c hc => by rw [h.flip r c hc, h'.flip r c hc, map_add],
    fun ω => ((h.line ω).mono (by simp) le_rfl).add ((h'.line ω).mono (by simp) le_rfl),
    fun r => ((h.circle r).mono (by simp) le_rfl).add ((h'.circle r).mono (by simp) le_rfl),
    fun i hi b hb => by
      --> ⊢ ‖f (sea_radius g i • direction b 0) + f' (sea_radius g i • direction b 0) - (v i b + w i b)‖ ≤ M' + L' - (M + L)
      simpa only [add_sub_add_comm] using norm_add_le_of_le (h.near i hi b hb) (h'.near i hi b hb)⟩

/-- Orders, momenta and degrees add up in a product. -/
theorem mul (h' : Sampled g η m' B' N' L L' f' w) :
    Sampled g η (m + m') (B + B') (N + N') (M * L)
      (M' * L') (fun z => f z * f' z) fun i b => v i b * w i b := by
  refine ⟨h.continuous.mul h'.continuous, fun r φ c hc => ?_,
    fun r c hc => by rw [h.flip r c hc, h'.flip r c hc, map_mul],
    fun ω => mod_cast (h.line ω).mul (h'.line ω),
    fun r => mod_cast (h.circle r).mul (h'.circle r), fun i hi b hb => ?_⟩
  --> r φ c : ℝ;  hc : c ∈ Set.Icc (-1) 1
  --> ⊢ f (r • direction c φ) * f' (r • direction c φ) = f (r • direction c 0) * f' (r • direction c 0) * cis (↑(m + m') * φ)
  · rw [h.turn r φ c hc, h'.turn r φ c hc, Int.cast_add, add_mul, cis_add, mul_mul_mul_comm]
  --> i : ℕ;  hi : i ∈ range (sea_radii g);  b : ℝ;  hb : b ∈ Set.Icc (-1) 1
  --> ⊢ ‖f (sea_radius g i • direction b 0) * f' (sea_radius g i • direction b 0) - v i b * w i b‖ ≤ M' * L' - M * L
  have (x y x' y' : ℂ) : x * y - x' * y' = (x - x') * y + (x - (x - x')) * (y - y') := by ring
  rw [this]
  --> ⊢ ‖(f (sea_radius g i • direction b 0) - v i b) * f' (sea_radius g i • direction b 0) + (f (sea_radius g i • direction b 0) - (f (sea_radius g i • direction b 0) - v i b)) * (f' (sea_radius g i • direction b 0) - w i b)‖ ≤ M' * L' - M * L
  exact (norm_add_le_of_le (norm_mul_le_of_le (h.near i hi b hb) (h'.norm_le _)) (norm_mul_le_of_le
    (norm_sub_le_of_le (h.norm_le _) (h.near i hi b hb)) (h'.near i hi b hb))).trans_eq (by ring)

theorem smul (a : ℝ) : Sampled g η m B N (|a| * M) (|a| * M') (a * f ·) (a * v · ·) :=
  ((h.const a (.inl rfl)).mul h).mono

/-- By the three lines theorem, any bound `L` in real space may serve as the size. The rates of
growth must then make up for it, at the edges of the two strips. -/
theorem trade (real : ∀ z, ‖f z‖ ≤ L)
    (line : M * exp (B * sea_strip g) ≤ L * exp (B' * sea_strip g))
    (circle : M * exp (N * η) ≤ L * exp (N' * η)) : Sampled g η m B' N' L (L + (M' - M)) f v :=
  ⟨h.continuous, h.turn, h.flip,
    fun ω => (h.line ω).trade B.cast_nonneg B'.cast_nonneg (fun _ => real _) line,
    fun r => (h.circle r).trade N.cast_nonneg N'.cast_nonneg (fun _ => real _) circle,
    by simpa only [add_sub_cancel_left] using h.near⟩

/-- If that bound is positive, there always are such rates. -/
theorem exists_trade (real : ∀ z, ‖f z‖ ≤ L) (pos : 0 < L) :
    ∃ B' N', Sampled g η m B' N' L (L + (M' - M)) f v :=
  have rate {σ} (hσ : 0 < σ) (x : ℝ) : ∃ n : ℕ, x ≤ L * exp (n * σ) :=
    (((tendsto_exp_atTop.comp (tendsto_natCast_atTop_atTop.atTop_mul_const hσ)).const_mul_atTop
      pos).eventually_ge_atTop x).exists
  (rate (h.line .up).pos _).imp fun _ line =>
    (rate (h.circle 0).pos _).imp fun _ => h.trade real line

end

variable (h : Sampled g η 0 B N M M' f v) (hq : IsGauss q)
include h hq

/-- The mean over one sphere. Its lower half gives the conjugate of the upper half. -/
theorem norm_sphere_sub_le {i : ℕ} (hi : i ∈ range (sea_radii g)) :
    ‖∫ n, f (sea_radius g i • n) ∂𝕊 -
        (∑ b ∈ range (sea_rule_size q), sea_rule_weight q b * (v i (sea_rule_node q b)).re : ℝ)‖ ≤
      M * sea_rule_error q η N + 2 * (M' - M) := by
  have near {b} (hb : b ∈ range _) := h.near i hi _ (hq.node_mem hb)
  --> near : ∀ {b : ℕ}, b ∈ range (sea_rule_size q) → ‖f (sea_radius g i • direction (sea_rule_node q b) 0) - v i (sea_rule_node q b)‖ ≤ M' - M
  generalize sea_radius _ i = r at near
  --> r : ℝ
  --> near : ∀ {b : ℕ}, b ∈ range (sea_rule_size q) → ‖f (r • direction (sea_rule_node q b) 0) - v i (sea_rule_node q b)‖ ≤ M' - M
  --> ⊢ ‖∫ (n : Dir), f (r • ↑n) ∂𝕊 - …‖ ≤ …
  have turn := h.turn
  --> turn : ∀ (r φ c : ℝ), c ∈ Set.Icc (-1) 1 → f (r • direction c φ) = f (r • direction c 0) * cis (↑0 * φ)
  simp only [Int.cast_zero, zero_mul, cis_zero, mul_one] at turn
  --> turn : ∀ (r φ c : ℝ), c ∈ Set.Icc (-1) 1 → f (r • direction c φ) = f (r • direction c 0)
  have lower (c) (hc : c ∈ Set.Icc (-1) 1) :
      f (r • direction (-c) 0) = conj (f (r • direction c 0)) := by
    rw [← h.flip r c hc, ← turn (-r) π c hc]
    --> ⊢ f (r • direction (-c) 0) = f (-r • direction c π)
    congr 1
    --> ⊢ r • direction (-c) 0 = -r • direction c π
    ext j
    --> j : Fin 3  ⊢ (r • direction (-c) 0).ofLp j = (-r • direction c π).ofLp j
    fin_cases j <;> simp [direction]
  have rule := hq.norm_sub_le (f := fun c => f (r • direction c 0))
    ((h.circle r).congr fun θ =>
      have ⟨φ, e⟩ := exists_meridian_eq θ; e ▸ turn r φ _ (cos_mem_Icc θ)) N.cast_nonneg
  --> rule : ‖∫ (c : ℝ), f (r • direction c 0) ∂heightMeasure - gaussMean q fun c => f (r • direction c 0)‖ ≤ M * sea_rule_error q η ↑N
  rw [integral_dir_eq (f := fun x => f (r • x)) (h.continuous.comp' (by fun_prop)).measurable
      fun _ => h.norm_le _,
    integral_congr_ae (g := fun c => f (r • direction c 0))
      (ae_height.mono fun c hc => by simp [funext (turn r · c hc), ← two_mul])]
  -- Now replace the exact values by those that the checker has.
  --> ⊢ ‖∫ (a : ℝ), f (r • direction a 0) ∂heightMeasure - …‖ ≤ …
  refine (norm_sub_le_norm_sub_add_norm_sub ..).trans (add_le_add rule ?_)
  --> ⊢ ‖(gaussMean q fun c => f (r • direction c 0)) - …‖ ≤ 2 * (M' - M)
  have := (norm_nonneg _).trans (near (mem_range.2 hq.size_pos))
  --> this : 0 ≤ M' - M
  grw [← hq.sum_weight_le, sum_mul, gaussMean, Complex.ofReal_sum, ← sum_sub_distrib]
  --> ⊢ ‖∑ x ∈ range (sea_rule_size q), (↑(sea_rule_weight q x) * ((f (r • direction (sea_rule_node q x) 0) + f (r • direction (-sea_rule_node q x) 0)) / 2) - ↑(sea_rule_weight q x * (v i (sea_rule_node q x)).re))‖ ≤ ∑ i ∈ range (sea_rule_size q), sea_rule_weight q i * (M' - M)
  refine norm_sum_le_of_le _ fun b hb => ?_
  --> b : ℕ;  hb : b ∈ range (sea_rule_size q)
  --> ⊢ ‖↑(sea_rule_weight q b) * ((f (r • direction (sea_rule_node q b) 0) + f (r • direction (-sea_rule_node q b) 0)) / 2) - ↑(sea_rule_weight q b * (v i (sea_rule_node q b)).re)‖ ≤ sea_rule_weight q b * (M' - M)
  rw [lower _ (hq.node_mem hb), ← Complex.re_eq_add_conj]
  --> ⊢ ‖↑(sea_rule_weight q b) * ↑(f …).re - …‖ ≤ sea_rule_weight q b * (M' - M)
  norm_cast
  --> ⊢ ‖sea_rule_weight q b * … - sea_rule_weight q b * (v i (sea_rule_node q b)).re‖ ≤ sea_rule_weight q b * (M' - M)
  rw [← mul_sub]
  --> ⊢ ‖sea_rule_weight q b * (… - (v i (sea_rule_node q b)).re)‖ ≤ sea_rule_weight q b * (M' - M)
  exact norm_mul_le_of_le (abs_of_pos (hq.weight_pos hb)).le
    ((Complex.abs_re_le_norm _).trans (near hb))

/-- **The integral over the ball.** -/
theorem norm_integral_sub_le (hg : IsGrid g) :
    ‖(ν * ∫ z in ball 0 (sea_extent g), f z) - gridSum g q v‖ ≤ sea_grid_error g q η B N M M' := by
  have := h.continuous
  --> this : Continuous f
  rw [integral_ball_polar h.continuous hg.extent_pos.le]
  --> ⊢ ‖(↑(2 / (3 * π)) * ∫ (r : ℝ) in 0..sea_extent g, ↑r ^ 2 * ∫ (n : Dir), f (r • ↑n) ∂𝕊) - ↑(gridSum g q v)‖ ≤ sea_grid_error g q η B N M M'
  refine (norm_sub_le_norm_sub_add_norm_sub ..).trans (add_le_add
    (hg.norm_sub_le
      (Strip.average (μ := 𝕊) h.line (by fun_prop)) B.cast_nonneg (integral_dir_neg_smul f)) ?_)
  --> ⊢ ‖∑ i ∈ range (sea_radii g), ↑(sea_layer g i) * ∫ (n : Dir), f (sea_radius g i • ↑n) ∂𝕊 - ↑(gridSum g q v)‖ ≤ sea_volume g * (M * sea_rule_error q η ↑N + 2 * (M' - M))
  rw [gridSum, Complex.ofReal_sum, ← sum_sub_distrib, sea_volume, sum_mul]
  --> ⊢ ‖∑ x ∈ range (sea_radii g), (↑(sea_layer g x) * ∫ (n : Dir), f (sea_radius g x • ↑n) ∂𝕊 - ↑(sea_layer g x * ∑ b ∈ range (sea_rule_size q), sea_rule_weight q b * (v x (sea_rule_node q b)).re))‖ ≤ ∑ i ∈ range (sea_radii g), sea_layer g i * …
  refine norm_sum_le_of_le _ fun i hi => ?_
  --> i : ℕ;  hi : i ∈ range (sea_radii g)
  --> ⊢ ‖↑(sea_layer g i) * ∫ (n : Dir), f (sea_radius g i • ↑n) ∂𝕊 - ↑(sea_layer g i * ∑ b ∈ range (sea_rule_size q), sea_rule_weight q b * (v i (sea_rule_node q b)).re)‖ ≤ …
  rw [Complex.ofReal_mul, ← mul_sub]
  --> ⊢ ‖↑(sea_layer g i) * (… - ↑(∑ b ∈ range (sea_rule_size q), …))‖ ≤ …
  exact norm_mul_le_of_le (Complex.norm_of_nonneg (hg.layer_nonneg hi)).le
    (h.norm_sphere_sub_le hq hi)

theorem integral_le (hg : IsGrid g) :
    (ν * ∫ z in ball 0 (sea_extent g), f z).re ≤ gridSum g q v + sea_grid_error g q η B N M M' :=
  sub_le_iff_le_add'.1 ((Complex.re_le_norm _).trans (h.norm_integral_sub_le hq hg))

end Sampled

end Jellium.Sharp.Sea

end

end Jellium.Upper.Sharp.Sea.Sampled

section Jellium.Upper.Sharp.Sea.Basis

/-!
# Tables on a grid

The radial functions of the sea are Bessel functions. The others are integrals of Bessel functions
over a panel, for which each grid has rules. The even degrees of a table then give its real part on
a meridian, and the odd ones its imaginary part.

The first definitions copy the inner functions of `sea_grid_holds`. In them `g` is a grid, `i` one
of its radii, `c` a panel, `l` a degree and `j` a term. The main statement is `Fits.sampled`.
-/

open MeasureTheory Real Finset Metric Numerics Jellium.Math Jellium.Kick
open Jellium.Dipoles
open Complex (I)
open scoped Shortcuts ComplexConjugate ComplexInnerProductSpace

noncomputable section

namespace Jellium.Sharp.Sea

/-- The radial function of a term, by the rule that grid `g` has for its panel. -/
def gridRadial (g c l j : ℕ) (r : ℝ) : ℂ :=
  if c = 0 then (-1) ^ j * sea_zernike (l + 2 * j) r else
    gaussMean (sea_grid_rule g c) fun x =>
      (2 * √1.5 * (zonal j x * (c + x) * gridBessel l (c + x) r) : ℝ)

/-- The sum or the difference of the Bessel functions at two opposite nodes. -/
def slotFold (g i slot : ℕ) : ℝ :=
  if sea_slot_node g slot % 2 = 0 then sea_slot_bessel g slot i + sea_slot_bessel g (slot + 1) i
  else sea_slot_bessel g (slot - 1) i - sea_slot_bessel g slot i

/-- The checker's sum for a term of even degree, before it is normalised. -/
def slotSum (g i slot : ℕ) : ℝ :=
  letI c := sea_slot_panel g 0 slot; letI l := sea_slot_degree g 0 slot
  letI j := slot - sea_first_slot g 0 c l
  ∑ a ∈ range (sea_row_nodes g c l / 2),
    sea_panel_test g c j (2 * a) * slotFold g i (sea_first_slot g 1 c l + (2 * a + j % 2))

/-- The radial function of any term, as the checker stores it. -/
def slotRadial (g i slot : ℕ) : ℝ :=
  letI c := sea_slot_panel g 0 slot; letI l := sea_slot_degree g 0 slot
  letI j := slot - sea_first_slot g 0 c l
  letI pair (n) := slotSum g i (sea_first_slot g 0 c (l - 1) + n) +
    slotSum g i (sea_first_slot g 0 c (l + 1) + n)
  if c = 0 then (-1) ^ j * sea_zernike (l + 2 * j) (sea_radius g i) else
    √(2 * j + 1) *
      if l % 2 = 0 then slotSum g i slot else
        sea_radius g i * sea_between c l j (pair (j - 1)) (pair j) (pair (j + 1))

/-- Partial wave `l` of table `t`, on sphere `i` of grid `g`. -/
def gridWave (g t i l : ℕ) : ℝ :=
  if l < sea_degrees t then
    sea_unit t * ∑ s ∈ range (sea_sheets t), ∑ j ∈ range (sea_terms t s l),
      sea_decode (sea_code (sea_row_start (sea_row t s l) + j)) *
        slotRadial g i (sea_first_slot g 0 (sea_panel t s) l + j)
  else 0

/-- The table's real or imaginary part, at the height `c` on that sphere. -/
def gridPart (g t i : ℕ) (c : ℝ) (part : ℕ) : ℝ :=
  ∑ h ∈ range ((sea_degrees t + 1 - part) / 2),
    letI l := 2 * h + part; gridWave g t i l * ((-1) ^ (l / 2) * sea_harmonic (sea_order t) l c)

/-- The checker's value of table `t`, at the height `c` on sphere `i` of grid `g`. -/
def gridValue (g t i : ℕ) (c : ℝ) : ℂ := ⟨gridPart g t i c 0, gridPart g t i c 1⟩

/-- Grid `g` knows all terms of table `t`. -/
def Fits (g t : ℕ) : Prop := sea_fits g t = 1

variable {g t c s l i j m : ℕ} {r σ η B : ℝ}

theorem I_pow_eq (l : ℕ) : I ^ l = (-1) ^ (l / 2) * if l % 2 = 0 then 1 else I := by
  nth_rw 1 [← l.div_add_mod 2, pow_add, pow_mul, Complex.I_sq]
  --> ⊢ (-1) ^ (l / 2) * I ^ (l % 2) = (-1) ^ (l / 2) * if l % 2 = 0 then 1 else I
  rcases l.mod_two_eq_zero_or_one with h | h <;> simp [h]

theorem gridWave_eq :
    gridWave g t i l = ∑ s ∈ range (sea_sheets t), ∑ j ∈ range (sea_terms t s l),
      sea_coeff t s l j * slotRadial g i (sea_first_slot g 0 (sea_panel t s) l + j) := by
  rw [gridWave]; split_ifs with lt
  --> lt : l < sea_degrees t
  --> ⊢ sea_unit t * ∑ s ∈ range (sea_sheets t), ∑ j ∈ range (sea_terms t s l), sea_decode (sea_code (sea_row_start (sea_row t s l) + j)) * … = ∑ s ∈ range (sea_sheets t), ∑ j ∈ range (sea_terms t s l), sea_coeff t s l j * slotRadial g i (sea_first_slot g 0 (sea_panel t s) l + j)
  · simp +contextual only [mul_sum, sea_coeff, ← mem_range, ite_true, mul_assoc]
  --> lt : ¬l < sea_degrees t
  --> ⊢ 0 = ∑ s ∈ range (sea_sheets t), ∑ j ∈ range (sea_terms t s l), sea_coeff t s l j * slotRadial g i (sea_first_slot g 0 (sea_panel t s) l + j)
  · simp [sea_terms, lt]

theorem gridValue_eq (x : ℝ) :
    gridValue g t i x =
      ∑ l ∈ range (sea_degrees t), I ^ l * gridWave g t i l * sea_harmonic (sea_order t) l x := by
  have (p) (hp : p < 2) := sum_parity hp (sea_degrees t) fun l =>
    gridWave g t i l * ((-1) ^ (l / 2) * sea_harmonic (sea_order t) l x)
  --> this : ∀ p < 2, ∑ h ∈ range ((sea_degrees t + 1 - p) / 2), gridWave g t i (2 * h + p) * ((-1) ^ ((2 * h + p) / 2) * sea_harmonic (sea_order t) (2 * h + p) x) = ∑ l ∈ range (sea_degrees t), if l % 2 = p then gridWave g t i l * ((-1) ^ (l / 2) * sea_harmonic (sea_order t) l x) else 0
  simp only [gridValue, gridPart, this 0 two_pos, this 1 one_lt_two, Complex.mk_eq_add_mul_I,
    Complex.ofReal_sum, sum_mul, ← sum_add_distrib]
  --> ⊢ ∑ x_1 ∈ range (sea_degrees t), (↑(if x_1 % 2 = 0 then gridWave g t i x_1 * ((-1) ^ (x_1 / 2) * sea_harmonic (sea_order t) x_1 x) else 0) + ↑(if x_1 % 2 = 1 then gridWave g t i x_1 * ((-1) ^ (x_1 / 2) * sea_harmonic (sea_order t) x_1 x) else 0) * I) = …
  refine sum_congr rfl fun l _ => ?_
  --> l : ℕ;  x✝ : l ∈ range (sea_degrees t)
  --> ⊢ ↑(if l % 2 = 0 then gridWave g t i l * ((-1) ^ (l / 2) * sea_harmonic (sea_order t) l x) else 0) + ↑(if l % 2 = 1 then gridWave g t i l * ((-1) ^ (l / 2) * sea_harmonic (sea_order t) l x) else 0) * I = …
  rcases l.mod_two_eq_zero_or_one with e | e <;> simp [e, I_pow_eq l] <;> ring

/-- Along a meridian, a harmonic is a trigonometric polynomial of degree `l`. -/
theorem hasExpType_sphY (h : m ≤ l) (hσ : 0 < σ) :
    HasExpType σ l √(2 * l + 1) fun θ => sphY l m (meridian θ) := by
  obtain ⟨p, hp, e⟩ := exists_gegenbauer_polynomial m (l - m)
  --> p : Polynomial ℝ;  hp : p.natDegree ≤ l - m
  --> e : ∀ (c : ℝ), Polynomial.eval c p = gegenbauer m (l - m) c 1
  refine (HasExpType.of_polynomial (m := m)
    (c := √(4 * π) / (√(gegenbauerNorm m (l - m)) * √(2 * π))) hσ hp (fun θ => ?_)
    fun θ => norm_sphY_le (m := m) h (norm_meridian θ)).mono (by simp [h]) le_rfl
  --> θ : ℝ
  --> ⊢ ↑√(4 * π) / (↑√(gegenbauerNorm m (l - m)) * ↑√(2 * π)) * ↑(sin θ ^ m * Polynomial.eval (cos θ) p) = sphY l (↑m) (meridian θ)
  rw [sphY, solidY, norm_meridian]
  --> ⊢ … = ↑√(4 * π) * ((↑((meridian θ).ofLp 0) + ↑(if 0 ≤ ↑m then 1 else -1) * ↑((meridian θ).ofLp 1) * I) ^ (↑m).natAbs * ↑(gegenbauer (↑m).natAbs (l - (↑m).natAbs) ((meridian θ).ofLp 2) (1 ^ 2)) / ↑(√(gegenbauerNorm (↑m).natAbs (l - (↑m).natAbs)) * √(2 * π)))
  simp [meridian, e]
  --> ⊢ ↑√4 * ↑√π / (↑√(gegenbauerNorm m (l - m)) * (↑√2 * ↑√π)) * (Complex.sin ↑θ ^ m * ↑(gegenbauer m (l - m) (cos θ) 1)) = ↑√4 * ↑√π * (Complex.sin ↑θ ^ m * ↑(gegenbauer m (l - m) (cos θ) 1) / (↑√(gegenbauerNorm m (l - m)) * (↑√2 * ↑√π)))
  ring

/-- The error of the rule for a panel's wave numbers. -/
theorem IsGrid.norm_radial_sub_le (h : IsGrid g)
    (fits : c < sea_grid_panels g ∧ j < sea_grid_terms g c) (hr : 0 < r ∧ |r| ≤ sea_extent g) :
    ‖Sea.radial c l (sea_profile c l j) r - gridRadial g c l j r‖ ≤ sea_panel_slip g c := by
  by_cases hc : c = 0 <;>
    simp only [gridRadial, sea_panel_slip, hc, ite_true, ite_false, sea_sinh_eq]
  --> hc : c = 0  ⊢ ‖↑(Sea.radial 0 l (sea_profile 0 l j) r) - (-1) ^ j * ↑(sea_zernike (l + 2 * j) r)‖ ≤ 0
  · simp [radial_zero, sea_zernike_eq hr.1]
  --> hc : ¬c = 0
  --> ⊢ ‖… - gaussMean (sea_grid_rule g c) fun x => ↑(2 * √1.5 * (zonal j x * (↑c + x) * gridBessel l (↑c + x) r))‖ ≤ √(12 * ↑(sea_grid_terms g c)) * (↑c + 1) * (sea_rule_error (sea_grid_rule g c) (sea_grid_eta g c) (↑(sea_grid_terms g c) + sea_extent g * (sinh (sea_grid_eta g c) / sea_grid_eta g c)) + 2e-31)
  obtain ⟨⟨rule, η⟩, R, _⟩ := And.intro (h.rules c fits.1) h
  --> rule : IsGauss (sea_grid_rule g c);  η : 0 < sea_grid_eta g c;  R : 0 < sea_extent g
  --> right✝ : 0 < sea_grid_panels g ∧ ∀ c < sea_grid_panels g, IsGauss (sea_grid_rule g c) ∧ 0 < sea_grid_eta g c
  have lt : (j + 1 : ℝ) ≤ sea_grid_terms g c := mod_cast fits.2
  have wave : HasExpType _ (sea_extent g) 1 fun x => bessel l ((c + x) * r) :=
    (Strip.comp_add (hasExpType_bessel (sinh_pos_iff.2 η) hr.2 l) c).mono (by simp)
  --> wave : HasExpType (sinh (sea_grid_eta g c)) (sea_extent g) 1 fun x => ↑(bessel l ((↑c + x) * r))
  have grows := (((hasExpType_sphY j.zero_le η).mul
    (((HasExpType.const η (Complex.norm_natCast c).le).mono zero_le_one le_rfl).add
      (hasExpType_cos η one_pos))).mul
    (wave.comp_cos R.le one_pos η (one_mul _))).real_mul (2 * √1.5)
  --> grows : HasExpType (sea_grid_eta g c) (↑j + 1 + sea_extent g * (sinh (sea_grid_eta g c) / sea_grid_eta g c)) (|2 * √1.5| * (√(2 * ↑j + 1) * (↑c + 1) * 1)) fun x => ↑(2 * √1.5) * (sphY j (↑0) (meridian x) * (↑c + ↑(1 * cos x)) * ↑(bessel l ((↑c + 1 * cos x) * r)))
  have size : |2 * √1.5| * (√(2 * j + 1) * (c + 1)) ≤ √(12 * sea_grid_terms g c) * (c + 1) := by
    rw [← mul_assoc, ← sqrt_sq_eq_abs, ← sqrt_mul (sq_nonneg _), mul_pow, sq_sqrt (by norm_num)]
    --> ⊢ √(2 ^ 2 * 1.5 * (2 * ↑j + 1)) * (↑c + 1) ≤ √(12 * ↑(sea_grid_terms g c)) * (↑c + 1)
    gcongr √?_ * _; /-> ⊢ 2 ^ 2 * 1.5 * (2 * ↑j + 1) ≤ 12 * ↑(sea_grid_terms g c) -/ linarith
  -- First use the rule with exact Bessel functions, and then replace these.
  let f (x : ℝ) : ℂ := (2 * √1.5 * (zonal j x * (c + x) * bessel l ((c + x) * r)) : ℝ)
  rw [mul_add _ _ 2e-31]
  --> ⊢ … ≤ … * … + √(12 * ↑(sea_grid_terms g c)) * (↑c + 1) * 2e-31
  refine (norm_sub_le_norm_sub_add_norm_sub _ (gaussMean (sea_grid_rule g c) f) _).trans
    (add_le_add (le_of_eq_of_le (congrArg (‖· - _‖) ?_) (rule.norm_sub_le
      ((grows.mono (by gcongr) (by rwa [mul_one])).congr fun θ => ?_) (by positivity))) ?_)
  --> ⊢ ↑(Sea.radial c l (sea_profile c l j) r) = ∫ (c : ℝ), f c ∂heightMeasure
  · rw [← ofReal_intervalMean, intervalMean_const_mul, Sea.radial, integral_panel hc, mul_left_comm,
      mul_assoc]
    --> ⊢ ↑(2 * (√1.5 * intervalMean fun x => (↑c + x) * sea_profile c l j (↑c + x) * bessel l ((↑c + x) * r))) = ↑(2 * (√1.5 * intervalMean fun c_1 => zonal j c_1 * (↑c + c_1) * bessel l ((↑c + c_1) * r)))
    simp [profile_eq, hc, mul_comm (zonal ..)]
  --> θ : ℝ
  --> ⊢ ↑(2 * √1.5) * (sphY j (↑0) (meridian θ) * (↑c + ↑(1 * cos θ)) * ↑(bessel l ((↑c + 1 * cos θ) * r))) = f (cos θ)
  · obtain ⟨φ, e⟩ := exists_meridian_eq θ
    --> φ : ℝ;  e : meridian θ = direction (cos θ) φ
    simp [f, e, sphY_direction (cos_mem_Icc θ), sea_harmonic_zero]
  --> ⊢ ‖gaussMean (sea_grid_rule g c) f - …‖ ≤ …
  refine (rule.norm_gaussMean_sub_le (M := |2 * √1.5| * (√(2 * j + 1) * (c + 1) * 1e-31))
    fun x hx => ?_).trans (by linarith)
  --> x : ℝ;  hx : x ∈ Set.Ioo (-1) 1  ⊢ ‖f x - …‖ ≤ |2 * √1.5| * (√(2 * ↑j + 1) * (↑c + 1) * 1e-31)
  have pos : 0 < c + x := by linarith [Nat.one_le_cast_iff_ne_zero (α := ℝ) |>.2 hc, hx.1]
  rw [← Complex.ofReal_sub, Complex.norm_real, ← mul_sub, ← mul_sub, ← sea_harmonic_zero]
  --> ⊢ ‖2 * √1.5 * (sea_harmonic 0 j x * (↑c + x) * (bessel l ((↑c + x) * r) - gridBessel l (↑c + x) r))‖ ≤ …
  exact norm_mul_le_of_le le_rfl (norm_mul_le_of_le
    (norm_mul_le_of_le (abs_harmonic_le j.zero_le ⟨hx.1.le, hx.2.le⟩)
      (by grw [norm_of_nonneg pos.le, hx.2]))
    (abs_gridBessel_sub_le (mul_pos pos hr.1) l))

/-- A radial function of panel `c` has no wave numbers above `c + 1`. -/
theorem hasExpType_radial {p : ℝ → ℝ} (hp : Continuous p) (hσ : 0 < σ) :
    HasExpType σ (c + 1) (|√1.5| * ∫ q in panel c, |q * p q| * 1) (radial c l p ·) :=
  ((HasExpType.integral hσ (ae_restrict_of_forall_mem measurableSet_panel fun q hq =>
      (hasExpType_bessel hσ ((abs_of_pos (panel_subset hq)).trans_le hq.2.le) l).real_mul (q * p q))
    (by fun_prop) integrableOn_panel).real_mul √1.5).congr
    fun r => by simp [radial, ← integral_complex_ofReal, mul_comm r]

/-- A function of the basis grows like its largest wave number along a diameter, and like its degree
along a meridian. -/
theorem hasExpType_basis (h : m ≤ l) (hσ : 0 < σ) :
    letI f := hat (panelHat c l m (sea_profile c l j))
    (∀ ω : Dir, HasExpType σ (c + 1) √((c + 1) ^ 3) fun r => f (r • ω)) ∧
    ∀ r : ℝ, HasExpType σ l √((c + 1) ^ 3) fun θ => f (r • meridian θ) := by
  have polar (r ω) := (hat_panelHat (c := c) (m := m) h (@continuous_profile c l j) r ω).symm
  --> polar : ∀ (r : ℝ) (ω : Dir), I ^ l * ↑(radial c l (sea_profile c l j) r) * sphY l ↑m ↑ω = hat (panelHat c l (↑m) (sea_profile c l j)) (r • ↑ω)
  have size := norm_le_of_inner_fermiVec (c := c) (v := basis c l j m) (a := 1)
    (by rw [← inner_self_eq_norm_sq (𝕜 := ℂ), inner_basis (m := m) h h rfl]; /-> ⊢ RCLike.re (if (c = c ∧ l = l ∧ ↑m = ↑m) ∧ j = j then 1 else 0) = 1 -/ simp)
    (inner_fermiVec_panelVec h continuous_profile)
  --> size : ∀ (z : Space), ‖hat (panelHat c l (↑m) (sea_profile c l j)) z‖ ≤ √((↑c + 1) ^ 3 * 1)
  rw [mul_one] at size
  --> size : ∀ (z : Space), ‖hat (panelHat c l (↑m) (sea_profile c l j)) z‖ ≤ √((↑c + 1) ^ 3)
  exact ⟨fun ω => .of_forall hσ (fun τ hτ =>
      ((((hasExpType_radial continuous_profile hτ).const_mul le_rfl).mul (.const hτ le_rfl)).mono
        (add_zero _).le le_rfl).congr (polar · ω)) fun _ => size _,
    fun r => .of_forall hσ (fun τ hτ => ((hasExpType_sphY h hτ).const_mul le_rfl).congr fun θ =>
      polar r ⟨meridian θ, by simp [norm_meridian]⟩) fun _ => size _⟩

/-- Along any path, a table grows no faster than its terms. -/
theorem hasExpType_overTable {F : ℝ → ℕ → ℕ → ℕ → ℂ} {M : ℕ → ℕ → ℝ} (hσ : 0 < σ)
    (h : ∀ s l, ∀ j ∈ range (sea_terms t s l), HasExpType σ B (M s l) (F · (sea_panel t s) l j)) :
    HasExpType σ B (∑ s ∈ range (sea_sheets t), ∑ l ∈ range (sea_degrees t),
        (∑ j ∈ range (sea_terms t s l), |sea_coeff t s l j|) * M s l)
      fun x => overTable t (F x) := by
  simp only [sum_mul]
  --> ⊢ HasExpType σ B (∑ x ∈ range (sea_sheets t), ∑ x_1 ∈ range (sea_degrees t), ∑ i ∈ range (sea_terms t x x_1), |sea_coeff t x x_1 i| * M x x_1) fun x => overTable t (F x)
  exact .sum hσ fun s _ => .sum hσ fun l _ => .sum hσ fun j hj => (h s l j hj).real_mul _

/-- The slots of a row know their panel and degree. -/
theorem of_listed (lt : j < sea_listed g c l) :
    (c < sea_grid_panels g ∧ j < sea_grid_terms g c) ∧
    letI slot := sea_first_slot g 0 c l + j
    (sea_slot_panel g 0 slot = c ∧ sea_slot_degree g 0 slot = l) ∧
    ∀ i, slotSum g i slot = ∑ a ∈ range (sea_row_nodes g c l),
      letI q := c + sea_panel_node g c a
      sea_panel_test g c j a * (q * gridBessel l q (sea_radius g i)) := by
  have listed := (ite_ne_right_iff.1 lt.ne_bot).1
  --> listed : 0 < sea_grid_row g c l ∧ c < sea_grid_panels g ∧ sea_grid_row g c l ≤ sea_grid_terms g c ∧ ∀ what < 2, ∀ n < if what = 0 then sea_grid_row g c l else sea_row_nodes g c l, sea_slot_panel g what (sea_first_slot g what c l + n) = c ∧ sea_slot_degree g what (sea_first_slot g what c l + n) = l
  rw [sea_listed, ite_eq_left listed] at lt
  --> lt : j < sea_grid_row g c l
  obtain ⟨-, hc, le, owns⟩ := listed
  --> hc : c < sea_grid_panels g;  le : sea_grid_row g c l ≤ sea_grid_terms g c
  --> owns : ∀ what < 2, ∀ n < if what = 0 then sea_grid_row g c l else sea_row_nodes g c l, sea_slot_panel g what (sea_first_slot g what c l + n) = c ∧ sea_slot_degree g what (sea_first_slot g what c l + n) = l
  refine ⟨⟨hc, lt.trans_le le⟩, owns 0 two_pos j lt, fun i => ?_⟩
  --> i : ℕ
  simp only [slotSum, owns 0 two_pos j lt, Nat.add_sub_cancel_left]
  --> ⊢ ∑ x ∈ range (sea_row_nodes g c l / 2), sea_panel_test g c j (2 * x) * slotFold g i (sea_first_slot g 1 c l + (2 * x + j % 2)) = …
  have even : sea_row_nodes g c l = 2 * (sea_row_nodes g c l / 2) := by grind [sea_row_nodes]
  have node (a) (ha : a < sea_row_nodes g c l) :
      letI slot := sea_first_slot g 1 c l + a; letI q := c + sea_panel_node g c a
      sea_slot_node g slot = a ∧
      q * gridBessel l q (sea_radius g i) = sea_slot_bessel g slot i := by
    simp only [sea_slot_bessel, sea_slot_node, owns 1 one_lt_two a ha, Nat.add_sub_cancel_left]
    --> ⊢ True ∧ … = (↑c + sea_panel_node g c a) * sea_bessel l ((↑c + sea_panel_node g c a) * sea_radius g i) (sea_rough_number g c a * sea_rough_radius g i)
    exact ⟨trivial, congrArg _ (ite_eq_left (by grind [sea_row_nodes]))⟩
  conv_rhs => rw [even, sum_pairs]
  --> ⊢ … = ∑ h ∈ range (sea_row_nodes g c l / 2), (sea_panel_test g c j (2 * h) * ((↑c + sea_panel_node g c (2 * h)) * gridBessel l (↑c + sea_panel_node g c (2 * h)) (sea_radius g i)) + sea_panel_test g c j (2 * h + 1) * ((↑c + sea_panel_node g c (2 * h + 1)) * gridBessel l (↑c + sea_panel_node g c (2 * h + 1)) (sea_radius g i)))
  refine sum_congr rfl fun a ha => ?_
  -- Opposite nodes have the same test, up to the parity of its polynomial.
  --> a : ℕ;  ha : a ∈ range (sea_row_nodes g c l / 2)
  --> ⊢ sea_panel_test g c j (2 * a) * slotFold g i (sea_first_slot g 1 c l + (2 * a + j % 2)) = sea_panel_test g c j (2 * a) * ((↑c + sea_panel_node g c (2 * a)) * gridBessel l (↑c + sea_panel_node g c (2 * a)) (sea_radius g i)) + sea_panel_test g c j (2 * a + 1) * ((↑c + sea_panel_node g c (2 * a + 1)) * gridBessel l (↑c + sea_panel_node g c (2 * a + 1)) (sea_radius g i))
  have mirror : sea_panel_test g c j (2 * a + 1) =
      (-1) ^ (j % 2) * sea_panel_test g c j (2 * a) := by
    simp [sea_panel_test, sea_panel_node, pow_succ, Nat.mul_add_div, sea_legendre_eq, legendre_neg,
      ← neg_one_pow_eq_pow_mod_two]
    --> ⊢ √1.5 * sea_rule_weight (sea_grid_rule g c) a * ((-1) ^ j * legendre j (sea_rule_node (sea_grid_rule g c) a)) = (-1) ^ j * (√1.5 * sea_rule_weight (sea_grid_rule g c) a * legendre j (sea_rule_node (sea_grid_rule g c) a))
    ring
  rw [mem_range] at ha
  --> ha : a < sea_row_nodes g c l / 2
  simp (disch := omega) only [mirror, slotFold, fun a h => (node a h).1, fun a h => (node a h).2]
  obtain e | e := j.mod_two_eq_zero_or_one <;> simp [e, add_assoc] <;> ring

/-- The checker numbers the nodes of a panel with alternating signs. -/
theorem gridRadial_eq (hc : c ≠ 0) :
    gridRadial g c l j r =
      (√(2 * j + 1) * ∑ a ∈ range (2 * sea_rule_size (sea_grid_rule g c)),
        letI q := c + sea_panel_node g c a
        sea_panel_test g c j a * (q * gridBessel l q r) : ℝ) := by
  rw [gridRadial, ite_eq_right hc, mul_sum, sum_pairs, Complex.ofReal_sum]
  refine sum_congr rfl fun a _ => ?_
  --> a : ℕ;  x✝ : a ∈ range (sea_rule_size (sea_grid_rule g c))  ⊢ (long)
  simp [sea_panel_test, sea_panel_node, pow_succ, Nat.mul_add_div, sea_legendre_eq, zonal]
  ring

namespace Fits

variable (h : Fits g t)
include h

/-- The grid has a slot for each term. -/
theorem slot (hj : j ∈ range (sea_terms t s l)) :
    letI c := sea_panel t s
    (c < sea_grid_panels g ∧ j < sea_grid_terms g c) ∧
    ∀ i, slotRadial g i (sea_first_slot g 0 c l + j) = gridRadial g c l j (sea_radius g i) := by
  obtain ⟨-, -, hl, hs⟩ := term_spec hj
  --> hl : l < sea_degrees t;  hs : s < sea_sheets t
  have lt := (mem_range.1 hj).trans_le (holds_iff.1 h s hs l hl)
  --> lt : j < sea_known g (sea_panel t s) l
  generalize sea_panel t s = c at *
  --> c : ℕ;  lt : j < sea_known g c l
  --> ⊢ (c < sea_grid_panels g ∧ j < sea_grid_terms g c) ∧ ∀ (i : ℕ), ↑(slotRadial g i (sea_first_slot g 0 c l + j)) = gridRadial g c l j (sea_radius g i)
  rw [sea_known] at lt
  --> lt : j < if c = 0 ∨ l % 2 = 0 then sea_listed g c l else min (sea_listed g c l) (min (sea_listed g c (l - 1)) (sea_listed g c (l + 1)) - 1)
  obtain ⟨bounds, owns, direct⟩ := @of_listed g c l j (by grind)
  --> bounds : c < sea_grid_panels g ∧ j < sea_grid_terms g c
  --> owns : sea_slot_panel g 0 (sea_first_slot g 0 c l + j) = c ∧ sea_slot_degree g 0 (sea_first_slot g 0 c l + j) = l
  --> direct : ∀ (i : ℕ), slotSum g i (sea_first_slot g 0 c l + j) = ∑ a ∈ range (sea_row_nodes g c l), sea_panel_test g c j a * ((↑c + sea_panel_node g c a) * gridBessel l (↑c + sea_panel_node g c a) (sea_radius g i))
  refine ⟨bounds, fun i => ?_⟩
  --> i : ℕ
  simp only [slotRadial, owns, Nat.add_sub_cancel_left]
  split_ifs with hc even
  --> hc : c = 0
  --> ⊢ ↑((-1) ^ j * sea_zernike (l + 2 * j) (sea_radius g i)) = gridRadial g c l j (sea_radius g i)
  · simp [gridRadial, hc]
  --> hc : ¬c = 0;  even : l % 2 = 0
  --> ⊢ ↑(√(2 * ↑j + 1) * slotSum g i (sea_first_slot g 0 c l + j)) = gridRadial g c l j (sea_radius g i)
  · simp [gridRadial_eq hc, direct, sea_row_nodes, hc, even]
  -- An odd degree has two even neighbours, with one more term.
  --> hc : ¬c = 0;  even : ¬l % 2 = 0
  --> ⊢ ↑(√(2 * ↑j + 1) * (sea_radius g i * sea_between c l j (slotSum g i (sea_first_slot g 0 c (l - 1) + (j - 1)) + slotSum g i (sea_first_slot g 0 c (l + 1) + (j - 1))) (slotSum g i (sea_first_slot g 0 c (l - 1) + j) + slotSum g i (sea_first_slot g 0 c (l + 1) + j)) (slotSum g i (sea_first_slot g 0 c (l - 1) + (j + 1)) + slotSum g i (sea_first_slot g 0 c (l + 1) + (j + 1))))) = gridRadial g c l j (sea_radius g i)
  rw [ite_eq_right (by omega)] at lt
  --> lt : j < min (sea_listed g c l) (min (sea_listed g c (l - 1)) (sea_listed g c (l + 1)) - 1)
  simp (disch := omega) only [fun l j h => (@of_listed g c l j h).2.2, sea_row_nodes, ite_eq_right,
    gridRadial_eq hc, gridBessel, ite_eq_left]
  simp only [sea_between, mul_sum, sum_div, ← sum_add_distrib, sea_panel_test, sea_legendre_eq]
  congr! 3 with a
  --> a : ℕ;  a✝ : a ∈ range (2 * sea_rule_size (sea_grid_rule g c))  ⊢ (long)
  rw [show legendre (j + 1) _ = _ from eq_div_of_mul_eq j.cast_add_one_ne_zero
    ((mul_comm ..).trans (eq_sub_of_add_eq (mul_legendre ..).symm))]
  push_cast; field

/-- **A table on a grid** has the symmetries, the growth and the accuracy that our cubature
needs. -/
theorem sampled (hg : IsGrid g) (hη : 0 < η) :
    Sampled g η (sea_order t) (sea_momentum t) (sea_degrees t)
      (sea_sup t) (sea_sup t + sea_table_slip g t) (tableFun t) (gridValue g t) := by
  refine ⟨continuous_tableFun t, fun r φ c hc => ?_, fun r c hc => ?_,
    fun ω => .of_forall hg.strip_pos (fun τ hτ => hasExpType_overTable hτ fun s l j hj =>
        ((hasExpType_basis (term_spec hj).1 hτ).1 ω).mono
          (by norm_cast; grind [sea_momentum, sea_panel, term_spec hj]) le_rfl)
      fun _ => norm_tableFun_le t _,
    fun r => .of_forall hη (fun τ hτ => hasExpType_overTable hτ fun s l j hj =>
        ((hasExpType_basis (term_spec hj).1 hτ).2 r).mono (mod_cast (term_spec hj).2.2.1.le) le_rfl)
      fun _ => norm_tableFun_le t _,
    fun i hi c hc => ?_⟩ <;> simp only [tableFun_smul t _ (norm_direction hc _), sphY_direction hc,
      mul_zero, cis_zero, mul_one, overTable, Int.natAbs_natCast]
  --> r φ c : ℝ;  hc : c ∈ Set.Icc (-1) 1  ⊢ (long)
  · simp only [sum_mul, mul_assoc]
  --> r c : ℝ;  hc : c ∈ Set.Icc (-1) 1  ⊢ (long)
  · simp only [map_sum, radial_neg, map_mul, Complex.conj_ofReal]
  --> i : ℕ;  hi : i ∈ range (sea_radii g);  c : ℝ;  hc : c ∈ Set.Icc (-1) 1
  --> ⊢ ‖∑ x ∈ range (sea_sheets t), ∑ x_1 ∈ range (sea_degrees t), ∑ x_2 ∈ range (sea_terms t x x_1), ↑(sea_coeff t x x_1 x_2) * (I ^ x_1 * ↑(radial (sea_panel t x) x_1 (sea_profile (sea_panel t x) x_1 x_2) (sea_radius g i)) * ↑(sea_harmonic (sea_order t) x_1 c)) - gridValue g t i c‖ ≤ sea_sup t + sea_table_slip g t - sea_sup t
  simp only [add_sub_cancel_left, sea_table_slip, gridValue_eq, gridWave_eq, Complex.ofReal_sum,
    mul_sum, sum_mul, sum_comm (t := range (sea_sheets t)), ← sum_sub_distrib]
  --> ⊢ ‖∑ x ∈ range (sea_sheets t), ∑ x_1 ∈ range (sea_degrees t), ∑ x_2 ∈ range (sea_terms t x x_1), (… - I ^ x_1 * ↑(sea_coeff t x x_1 x_2 * slotRadial g i (sea_first_slot g 0 (sea_panel t x) x_1 + x_2)) * ↑(sea_harmonic (sea_order t) x_1 c))‖ ≤ ∑ x ∈ range (sea_sheets t), ∑ x_1 ∈ range (sea_degrees t), ∑ i ∈ range (sea_terms t x x_1), sea_panel_slip g (sea_panel t x) * (√(2 * ↑x_1 + 1) * |sea_coeff t x x_1 i|)
  iterate 3 refine norm_sum_le_of_le _ fun _ hj => ?_
  --> hj✝¹ : x✝² ∈ range (sea_sheets t);  hj✝ : x✝¹ ∈ range (sea_degrees t)
  --> hj : x✝ ∈ range (sea_terms t x✝² x✝¹)
  --> ⊢ ‖↑(sea_coeff t x✝² x✝¹ x✝) * (I ^ x✝¹ * ↑(radial (sea_panel t x✝²) x✝¹ (sea_profile (sea_panel t x✝²) x✝¹ x✝) (sea_radius g i)) * ↑(sea_harmonic (sea_order t) x✝¹ c)) - I ^ x✝¹ * ↑(sea_coeff t x✝² x✝¹ x✝ * slotRadial g i (sea_first_slot g 0 (sea_panel t x✝²) x✝¹ + x✝)) * ↑(sea_harmonic (sea_order t) x✝¹ c)‖ ≤ sea_panel_slip g (sea_panel t x✝²) * (√(2 * ↑x✝¹ + 1) * |sea_coeff t x✝² x✝¹ x✝|)
  rw [Complex.ofReal_mul, (h.slot hj).2, mul_left_comm (I ^ _), mul_assoc (_ : ℂ) (_ * _),
    ← mul_sub, ← sub_mul, ← mul_sub]
  --> ⊢ ‖↑(sea_coeff t x✝² x✝¹ x✝) * (I ^ x✝¹ * (… - gridRadial g (sea_panel t x✝²) x✝¹ x✝ (sea_radius g i)) * ↑(sea_harmonic (sea_order t) x✝¹ c))‖ ≤ …
  exact (norm_mul_le_of_le le_rfl (norm_mul_le_of_le
    (norm_mul_le_of_le le_rfl (hg.norm_radial_sub_le (h.slot hj).1 (hg.radius_spec hi)))
    ((Complex.norm_real _).trans_le (abs_harmonic_le (term_spec hj).1 hc)))).trans_eq
    (by simp; /-> ⊢ |sea_coeff t x✝² x✝¹ x✝| * (sea_panel_slip g (sea_panel t x✝²) * √(2 * ↑x✝¹ + 1)) = … -/ ring)

/-- The same, with a size that holds in the whole of both strips. -/
theorem swollen (hg : IsGrid g) (hη : 0 < η) :
    letI M := sea_swell t (sea_strip g) η
    Sampled g η (sea_order t) 0 0 M (M + sea_table_slip g t) (tableFun t) (gridValue g t) := by
  have s := h.sampled hg hη
  --> s : Sampled g η (↑(sea_order t)) (sea_momentum t) (sea_degrees t) (sea_sup t) (sea_sup t + sea_table_slip g t) (tableFun t) (gridValue g t)
  refine ⟨s.continuous, s.turn, s.flip,
      fun ω => hasExpType_overTable hg.strip_pos fun s l j hj => ?_,
      fun r => hasExpType_overTable hη fun s l j hj => ?_,
      by simpa only [add_sub_cancel_left] using s.near⟩ <;>
    simp only [Nat.cast_zero]
  --> ω : Dir;  s l j : ℕ;  hj : j ∈ range (sea_terms t s l)
  --> ⊢ HasExpType (sea_strip g) 0 (√((↑(sea_panel t s) + 1) ^ 3) * rexp (max ((↑(sea_panel t s) + 1) * sea_strip g) (↑l * η))) fun x => hat (panelHat (sea_panel t s) l (↑(sea_order t)) (sea_profile (sea_panel t s) l j)) (x • ↑ω)
  · exact ((hasExpType_basis (term_spec hj).1 hg.strip_pos).1 ω).flatten (by positivity)
      (by grw [← le_max_left])
  --> r : ℝ;  s l j : ℕ;  hj : j ∈ range (sea_terms t s l)
  --> ⊢ HasExpType η 0 (√((↑(sea_panel t s) + 1) ^ 3) * rexp (max ((↑(sea_panel t s) + 1) * sea_strip g) (↑l * η))) fun x => hat (panelHat (sea_panel t s) l (↑(sea_order t)) (sea_profile (sea_panel t s) l j)) (r • meridian x)
  · exact ((hasExpType_basis (term_spec hj).1 hη).2 r).flatten l.cast_nonneg
      (by grw [← le_max_right])

end Fits

end Jellium.Sharp.Sea

end

end Jellium.Upper.Sharp.Sea.Basis

section Jellium.Upper.Sharp.Sea.Field

/-!
# The kicks and forces on their grids

Each is an entire function of the squared distance from the centre and of the height. Along complex
diameters and meridians, its phase stays within the strip where we have bounds. Outside the grid,
it is smaller than a sum of Gaussians.

Field `k ≥ 2` is `u - 1` for the kick `u` of an upright dipole. The fields 0 and 1 are `i ∂J / ∂z`,
which the kinetic energy needs. The main statements are `HasSettings.sampled` and
`HasSettings.exists_tail`.
-/

open MeasureTheory Real Finset Metric Numerics Jellium.Math Jellium.Kick
open Jellium.Dipoles
open Complex (I)
open Jellium.Growth (ν ν_eq ν_pos)
open scoped Shortcuts ComplexConjugate

noncomputable section

namespace Jellium.Sharp.Sea

/-- Field `k`, at the squared distance `s` and the height `y`. -/
def fieldOf (k : ℕ) (s y : ℂ) : ℂ :=
  letI e := sea_field_phase k; letI h : ℂ := sea_field_half k
  if k < 2 then 2 * y * phaseOfSq 1 e s * I else
    .exp ((phaseOfSq 0 e (s + h ^ 2 - 2 * h * y) - phaseOfSq 0 e (s + h ^ 2 + 2 * h * y)) * I) - 1

/-- Field `k`, as a function on space. -/
def dataField (k : ℕ) (z : Space) : ℂ := fieldOf k (‖z‖ ^ 2 : ℝ) (z 2)

/-- The kick of the upright dipole of shell `a`, with phase `e`. -/
def shellKick (e a : ℕ) : Space → ℂ := dipoleKick (dataPhase e) (upright (shell_length a))

/-- The settings of field `k` are in range. -/
def HasSettings (k : ℕ) : Prop :=
  0 < sea_field_eta k ∧ 0 ≤ sea_field_half k ∧ sea_field_half k ≤ sea_extent (sea_field_grid k) ∧
  sea_field_half k * sea_sinh (sea_field_eta k) < sea_strip (sea_field_grid k) ∧
  ∀ n < phase_size (sea_field_phase k), ∀ use < 2,
    sea_slope (phase_first (sea_field_phase k) + n) use ∈ Set.Ioo 0 1

/-- In the strip of its grid, the real and imaginary parts of the phase of field `k` obey their
bounds. -/
def HasParts (k : ℕ) : Prop :=
  ∀ z : ℂ, |z.im| < sea_strip (sea_field_grid k) →
    |(phaseOfSq 0 (sea_field_phase k) (z ^ 2)).re| ≤ sea_field_part k 0 ∧
    |(phaseOfSq 0 (sea_field_phase k) (z ^ 2)).im| ≤ sea_field_part k 1

variable {k s use : ℕ} {σ c : ℝ} {z a b : ℂ}

theorem isKick_shellKick (e a : ℕ) : IsKick (shellKick e a) :=
  isKick_dipoleKick (isPhase_dataPhase e).schwartz.integrable.re _

theorem field_eq_kick (hk : 2 ≤ k) :
    dataField k = (shellKick (sea_field_phase k) (sea_field_shell k) · - 1) := by
  ext z
  --> z : Space  ⊢ dataField k z = shellKick (sea_field_phase k) (sea_field_shell k) z - 1
  push_cast [dataField, fieldOf, shellKick, dipoleKick, cis, ofReal_dataPhase, upright,
    norm_sub_onAxis_sq, sea_field_half, hk.not_gt]
  ring_nf

/-- If two phases share out the series of a third, then its kick is the product of theirs. -/
theorem shellKick_split {e inner outer : ℕ} (a : ℕ) (first : phase_first inner = phase_first e)
    (next : phase_first outer = phase_first inner + phase_size inner)
    (size : phase_size inner + phase_size outer = phase_size e) (z : Space) :
    shellKick e a z = shellKick outer a z * shellKick inner a z := by
  simp only [shellKick, dipoleKick, ← cis_add, dataPhase, phase_value, ← first, ← size, next,
    sum_range_add, add_assoc]
  congr 1; abel

theorem field_smul (r : ℝ) {ω : Space} (h : ‖ω‖ = 1) :
    dataField k (r • ω) = fieldOf k (r ^ 2) (r * ω 2) := by
  simp [dataField, norm_smul, h]

theorem fieldOf_eq (r c : ℝ) : fieldOf k (r ^ 2) (r * c) =
    ⟨sea_field_value k 0 (sea_field_angle k r c), sea_field_value k 1 (sea_field_angle k r c)⟩ := by
  by_cases h : k < 2 <;> simp [Complex.mk_eq_add_mul_I, fieldOf, sea_field_value, sea_field_angle,
    h, phase_value_eq, sea_field_half, Complex.exp_mul_I, add_sub_right_comm]

theorem fieldOf_neg (r c : ℝ) :
    fieldOf k ((-r : ℝ) ^ 2) ((-r : ℝ) * c) = conj (fieldOf k (r ^ 2) (r * c)) := by
  unfold fieldOf
  split_ifs <;> simp [← Complex.exp_conj, ← phaseOfSq_conj, map_ofNat]
  --> h✝ : ¬k < 2  ⊢ (long)
  ring_nf

@[fun_prop]
theorem differentiable_fieldOf : Differentiable ℂ fun p : ℂ × ℂ => fieldOf k p.1 p.2 := by
  unfold fieldOf; /-> ⊢ Differentiable ℂ fun p => if k < 2 then 2 * p.2 * phaseOfSq 1 (sea_field_phase k) p.1 * I else Complex.exp ((phaseOfSq 0 (sea_field_phase k) (p.1 + ↑(sea_field_half k) ^ 2 - 2 * ↑(sea_field_half k) * p.2) - phaseOfSq 0 (sea_field_phase k) (p.1 + ↑(sea_field_half k) ^ 2 + 2 * ↑(sea_field_half k) * p.2)) * I) - 1 -/ split_ifs <;> fun_prop

/-- The imaginary part of a complex distance is at most that of the vector. -/
theorem exists_root (hσ : 0 < σ) (h : a.im ^ 2 + b.im ^ 2 < σ ^ 2) :
    ∃ z : ℂ, |z.im| < σ ∧ z ^ 2 = a ^ 2 + b ^ 2 := by
  obtain ⟨z, e⟩ := IsAlgClosed.exists_pow_nat_eq (a ^ 2 + b ^ 2) two_pos
  --> z : ℂ;  e : z ^ 2 = a ^ 2 + b ^ 2
  have key (z : ℂ) : ‖z ^ 2‖ = (z ^ 2).re + 2 * z.im ^ 2 := by
    rw [norm_pow, Complex.sq_norm, Complex.normSq_apply, sq, Complex.mul_re]; /-> ⊢ z.re * z.re + z.im * z.im = z.re * z.re - z.im * z.im + 2 * z.im ^ 2 -/ ring
  have := e ▸ norm_add_le (a ^ 2) (b ^ 2)
  --> this : ‖z ^ 2‖ ≤ ‖a ^ 2‖ + ‖b ^ 2‖
  rw [key, key, key, e, Complex.add_re] at this
  --> this : (a ^ 2).re + (b ^ 2).re + 2 * z.im ^ 2 ≤ (a ^ 2).re + 2 * a.im ^ 2 + ((b ^ 2).re + 2 * b.im ^ 2)
  exact ⟨z, abs_lt_of_sq_lt_sq (by linarith) hσ.le, e⟩

/-- A bound on a kick, at a complex point whose offsets from the two ends are `(x ∓ a, b)`. -/
theorem HasParts.norm_le (h : HasParts k) (hk : ¬k < 2) (hσ : 0 < sea_strip (sea_field_grid k))
    {x y : ℂ} (a b : ℂ) (e : a ^ 2 + b ^ 2 = sea_field_half k ^ 2)
    (e' : x * a = sea_field_half k * y) (one : x.im * a.im = 0)
    (lt : x.im ^ 2 + a.im ^ 2 + b.im ^ 2 < sea_strip (sea_field_grid k) ^ 2) :
    ‖fieldOf k (x ^ 2) y‖ ≤ sea_field_size k := by
  obtain ⟨z, hz, ez⟩ := exists_root (a := x - a) (b := b) hσ (by rw [Complex.sub_im]; /-> ⊢ (x.im - a.im) ^ 2 + b.im ^ 2 < sea_strip (sea_field_grid k) ^ 2 -/ linarith)
  --> z : ℂ;  hz : |z.im| < sea_strip (sea_field_grid k);  ez : z ^ 2 = (x - a) ^ 2 + b ^ 2
  obtain ⟨w, hw, ew⟩ := exists_root (a := x + a) (b := b) hσ (by rw [Complex.add_im]; /-> ⊢ (x.im + a.im) ^ 2 + b.im ^ 2 < sea_strip (sea_field_grid k) ^ 2 -/ linarith)
  --> w : ℂ;  hw : |w.im| < sea_strip (sea_field_grid k);  ew : w ^ 2 = (x + a) ^ 2 + b ^ 2
  have key (t : ℂ) : ‖.exp (t * I) - (1 : ℂ)‖ ≤ |t.re| + (exp |t.im| - 1) := by
    rw [show .exp (t * I) - 1 = cis t.re - 1 + cis t.re * (exp (-t.im) - 1 : ℝ) by
      simp [mul_sub, cis, ← Complex.exp_add]; congr 1; /-> ⊢ t * I = ↑t.re * I + -↑t.im -/ simp [Complex.ext_iff]]
    --> ⊢ ‖cis t.re - 1 + cis t.re * ↑(rexp (-t.im) - 1)‖ ≤ |t.re| + (rexp |t.im| - 1)
    grw [norm_add_le, norm_cis_sub_one_le, norm_mul, norm_cis, Complex.norm_real, norm_eq_abs]
    --> ⊢ |t.re| + 1 * |rexp (-t.im) - 1| ≤ |t.re| + (rexp |t.im| - 1)
    grind [add_one_le_exp t.im, add_one_le_exp (-t.im), exp_le_exp.2 (neg_le_abs t.im)]
  simp only [fieldOf, sea_field_size, hk, ite_false]
  --> ⊢ ‖Complex.exp ((phaseOfSq 0 (sea_field_phase k) (x ^ 2 + ↑(sea_field_half k) ^ 2 - 2 * ↑(sea_field_half k) * y) - phaseOfSq 0 (sea_field_phase k) (x ^ 2 + ↑(sea_field_half k) ^ 2 + 2 * ↑(sea_field_half k) * y)) * I) - 1‖ ≤ 2 * sea_field_part k 0 + (rexp (2 * sea_field_part k 1) - 1)
  rw [show x ^ 2 + _ - _ = z ^ 2 by grind, show x ^ 2 + _ + _ = w ^ 2 by grind]
  --> ⊢ ‖Complex.exp ((phaseOfSq 0 (sea_field_phase k) (z ^ 2) - phaseOfSq 0 (sea_field_phase k) (w ^ 2)) * I) - 1‖ ≤ …
  grw [key, Complex.sub_re, Complex.sub_im, abs_sub, abs_sub, (h z hz).1, (h z hz).2, (h w hw).1,
    (h w hw).2, two_mul, two_mul]

theorem rate_pos (h : sea_slope s use ∈ Set.Ioo 0 1) : 0 < sea_rate s use :=
  div_pos h.1 (mul_pos two_pos (pow_pos (series_width_pos s) 2))

/-- The factor `z` in a force costs one per cent of the Gaussian's rate. -/
theorem norm_force_le (h : sea_slope s use ∈ Set.Ioo 0 1) (hz : |z.im| ≤ σ) :
    ‖2 * z * (dataSeries 1 s).ofSq (z ^ 2)‖ ≤
      sea_force_height s use σ * exp (-(0.99 * sea_rate s use) * z.re ^ 2) := by
  obtain ⟨rate, _, _, _⟩ := And.intro (rate_pos h)
    (And.intro ((abs_nonneg _).trans hz) (And.intro h.1 ((dataSeries 1 s).height_nonneg h)))
  --> rate : 0 < sea_rate s use;  left✝¹ : 0 ≤ σ;  left✝ : 0 < sea_slope s use
  --> right✝ : 0 ≤ (dataSeries 1 s).height (sea_slope s use)
  have size : ‖z‖ ≤ (σ + 5 / √(sea_rate s use)) * exp (sea_rate s use * z.re ^ 2 / 100) := by
    grw [← add_one_le_exp, z.norm_le_abs_re_add_abs_im, add_comm, add_mul, hz]
    --> ⊢ σ + |z.re| ≤ σ * (sea_rate s use * z.re ^ 2 / 100 + 1) + 5 / √(sea_rate s use) * (sea_rate s use * z.re ^ 2 / 100 + 1)
    refine add_le_add (le_mul_of_one_le_right ‹_› (le_add_of_nonneg_left (by positivity))) ?_
    --> ⊢ |z.re| ≤ 5 / √(sea_rate s use) * (sea_rate s use * z.re ^ 2 / 100 + 1)
    have := two_mul_le_add_sq (√(sea_rate s use) * |z.re|) 10
    --> this : 2 * (√(sea_rate s use) * |z.re|) * 10 ≤ (√(sea_rate s use) * |z.re|) ^ 2 + 10 ^ 2
    rw [mul_pow, sq_sqrt rate.le, sq_abs] at this
    --> this : 2 * (√(sea_rate s use) * |z.re|) * 10 ≤ sea_rate s use * z.re ^ 2 + 10 ^ 2
    field_simp; /-> ⊢ |z.re| * √(sea_rate s use) * 100 ≤ 5 * (sea_rate s use * z.re ^ 2 + 100) -/ linarith
  grw [norm_mul, norm_mul, Series.norm_ofSq_le _ (isSquareOf_sq z) h, size, ← sq_abs z.im, hz]
  --> ⊢ ‖2‖ * ((σ + 5 / √(sea_rate s use)) * rexp (sea_rate s use * z.re ^ 2 / 100)) * ((dataSeries 1 s).height (sea_slope s use) * rexp ((σ ^ 2 / sea_slope s use - sea_slope s use * z.re ^ 2) / (2 * (dataSeries 1 s).width ^ 2))) ≤ …
  simp only [sea_force_height, series_height_eq, mul_assoc, mul_left_comm (exp _), ← exp_add,
    Complex.norm_two]
  --> ⊢ 2 * ((σ + 5 / √(sea_rate s use)) * (… * rexp (sea_rate s use * z.re ^ 2 / 100 + … / (2 * (dataSeries 1 s).width ^ 2)))) ≤ 2 * ((σ + 5 / √(sea_rate s use)) * ((dataSeries 1 s).height (sea_slope s use) * rexp (σ ^ 2 / sea_slope s use / (2 * series_width s ^ 2) + -(0.99 * sea_rate s use) * z.re ^ 2)))
  apply le_of_eq; congr 4
  --> ⊢ sea_rate s use * z.re ^ 2 / 100 + … = … + -(0.99 * sea_rate s use) * z.re ^ 2
  simp only [sea_rate, dataSeries]; /-> ⊢ sea_slope s use / (2 * series_width s ^ 2) * z.re ^ 2 / 100 + … / (2 * series_width s ^ 2) = … + -(0.99 * (sea_slope s use / (2 * series_width s ^ 2))) * z.re ^ 2 -/ ring

namespace HasSettings

variable (h : HasSettings k)
include h

theorem slope {n : ℕ} (hn : n ∈ range (phase_size (sea_field_phase k))) (use : ℕ)
    (lt : use < 2 := by omega) :
    sea_slope (phase_first (sea_field_phase k) + n) use ∈ Set.Ioo 0 1 :=
  h.2.2.2.2 n (mem_range.1 hn) use lt

theorem norm_force (hk : k < 2) (hz : |z.im| < sea_strip (sea_field_grid k)) (ha : ‖a‖ ≤ c) :
    ‖fieldOf k (z ^ 2) (z * a)‖ ≤ sea_field_size k * c := by
  simp only [fieldOf, sea_field_size, hk, ite_true]
  --> ⊢ ‖2 * (z * a) * phaseOfSq 1 (sea_field_phase k) (z ^ 2) * I‖ ≤ (∑ n ∈ range (phase_size (sea_field_phase k)), sea_force_height (phase_first (sea_field_phase k) + n) 1 (sea_strip (sea_field_grid k))) * c
  rw [norm_mul, Complex.norm_I, mul_one, ← mul_assoc, mul_right_comm, phaseOfSq, mul_sum]
  --> ⊢ ‖(∑ i ∈ …, 2 * z * (dataSeries 1 (phase_first (sea_field_phase k) + i)).ofSq (z ^ 2)) * a‖ ≤ (∑ n ∈ range (phase_size (sea_field_phase k)), …) * c
  refine norm_mul_le_of_le (norm_sum_le_of_le _ fun n hn => ?_) ha
  --> n : ℕ;  hn : n ∈ range (phase_size (sea_field_phase k))
  --> ⊢ ‖2 * z * (dataSeries 1 …).ofSq (z ^ 2)‖ ≤ sea_force_height (phase_first (sea_field_phase k) + n) 1 (sea_strip (sea_field_grid k))
  have le := norm_force_le (h.slope hn 1) hz.le
  --> le : ‖2 * z * (dataSeries 1 (phase_first (sea_field_phase k) + n)).ofSq (z ^ 2)‖ ≤ sea_force_height (phase_first (sea_field_phase k) + n) 1 (sea_strip (sea_field_grid k)) * rexp (-(0.99 * sea_rate (phase_first (sea_field_phase k) + n) 1) * z.re ^ 2)
  exact le.trans
    (mul_le_of_le_one_right (nonneg_of_mul_nonneg_left ((norm_nonneg _).trans le) (exp_pos _))
      (exp_le_one_iff.2 (by nlinarith only [rate_pos (h.slope hn 1), sq_nonneg z.re])))

/-- **A field on its grid.** A force is the cosine of the polar angle times a radial function. -/
theorem sampled (hσ : 0 < sea_strip (sea_field_grid k)) (parts : ¬k < 2 → HasParts k) :
    letI g := sea_field_grid k
    Sampled g (sea_field_eta k) 0 0 1 (sea_field_size k) (sea_field_size k) (dataField k) fun i c =>
      fieldOf k (sea_radius g i ^ 2) (sea_radius g i * c) := by
  have polar (r φ c : ℝ) (hc) : dataField k (r • direction c φ) = fieldOf k (r ^ 2) (r * c) :=
    field_smul r (norm_direction hc φ)
  refine ⟨by unfold dataField fieldOf; /-> ⊢ Continuous fun z => if k < 2 then 2 * ↑(z.ofLp 2) * phaseOfSq 1 (sea_field_phase k) ↑(‖z‖ ^ 2) * I else Complex.exp ((phaseOfSq 0 (sea_field_phase k) (↑(‖z‖ ^ 2) + ↑(sea_field_half k) ^ 2 - 2 * ↑(sea_field_half k) * ↑(z.ofLp 2)) - phaseOfSq 0 (sea_field_phase k) (↑(‖z‖ ^ 2) + ↑(sea_field_half k) ^ 2 + 2 * ↑(sea_field_half k) * ↑(z.ofLp 2))) * I) - 1 -/ split_ifs <;> fun_prop,
    fun r φ c hc => by simp [polar _ _ c hc],
    fun r c hc => by simp only [polar _ _ c hc, fieldOf_neg],
    fun ω => Strip.of_entire (g := fun z => fieldOf k (z ^ 2) (z * ω.1 2)) hσ
      (by fun_prop) (fun r => (field_smul r ω.norm).symm) fun z hz => ?_,
    fun r => Strip.of_entire (g := fun z => fieldOf k (r ^ 2) (r * z.cos)) h.1 (by fun_prop)
      (fun θ => by rw [field_smul r (norm_meridian θ)]; simp [meridian]) fun z hz => ?_,
    fun i _ b hb => by simp [polar _ _ _ hb]⟩ <;> by_cases hk : k < 2
  -- Along a diameter, the distances of the ends from the line are real.
  --> ω : Dir;  z : ℂ;  hz : |z.im| < sea_strip (sea_field_grid k);  hk : k < 2
  --> ⊢ ‖fieldOf k (z ^ 2) (z * ↑((↑ω).ofLp 2))‖ ≤ sea_field_size k * rexp (↑0 * |z.im|)
  · exact h.norm_force hk hz (by simpa using PiLp.norm_apply_le ω.1 2)
  --> ω : Dir;  z : ℂ;  hz : |z.im| < sea_strip (sea_field_grid k);  hk : ¬k < 2
  --> ⊢ ‖fieldOf k (z ^ 2) (z * ↑((↑ω).ofLp 2))‖ ≤ sea_field_size k * rexp (↑0 * |z.im|)
  · have := sq_sqrt_one_sub_sq (abs_le.1 ((PiLp.norm_apply_le ω.1 2).trans_eq ω.norm))
    --> this : √(1 - (↑ω).ofLp 2 ^ 2) ^ 2 = 1 - (↑ω).ofLp 2 ^ 2
    simpa using (parts hk).norm_le hk hσ (x := z) (y := z * ω.1 2) (sea_field_half k * ω.1 2)
      (sea_field_half k * √(1 - ω.1 2 ^ 2)) (by norm_cast; grind) (by ring) (by simp)
      (by simpa [sq_lt_sq, abs_of_pos hσ])
  -- Along a meridian, we keep the point fixed and turn the dipole.
  --> r : ℝ;  z : ℂ;  hz : |z.im| < sea_field_eta k;  hk : k < 2
  --> ⊢ ‖fieldOf k (↑r ^ 2) (↑r * Complex.cos z)‖ ≤ sea_field_size k * rexp (↑1 * |z.im|)
  · exact h.norm_force hk (by simpa) (by simpa using norm_cos_le_exp z)
  --> r : ℝ;  z : ℂ;  hz : |z.im| < sea_field_eta k;  hk : ¬k < 2
  --> ⊢ ‖fieldOf k (↑r ^ 2) (↑r * Complex.cos z)‖ ≤ sea_field_size k * rexp (↑1 * |z.im|)
  have lt : (sea_field_half k * |sinh z.im|) ^ 2 < sea_strip (sea_field_grid k) ^ 2 := by
    obtain ⟨-, _, -, lt, -⟩ := h
    --> left✝ : 0 ≤ sea_field_half k
    --> lt : sea_field_half k * sea_sinh (sea_field_eta k) < sea_strip (sea_field_grid k)
    gcongr
    --> ⊢ sea_field_half k * |sinh z.im| < sea_strip (sea_field_grid k)
    grw [← lt, sea_sinh_eq, abs_sinh, sinh_le_sinh.2 hz.le]
  have le := (parts hk).norm_le hk hσ (x := r) (y := r * z.cos) (sea_field_half k * z.cos)
    (sea_field_half k * z.sin) (by grind [z.sin_sq]) (by ring) (by simp)
    (lt_of_eq_of_lt (by
      --> ⊢ (↑r).im ^ 2 + (↑(sea_field_half k) * Complex.cos z).im ^ 2 + (↑(sea_field_half k) * Complex.sin z).im ^ 2 = (sea_field_half k * |sinh z.im|) ^ 2
      simp [← Complex.cos_sub_pi_div_two, cos_re_im, sin_sub_pi_div_two, mul_pow, cos_sq']
      --> ⊢ sea_field_half k ^ 2 * (sin z.re ^ 2 * sinh z.im ^ 2) + sea_field_half k ^ 2 * ((1 - sin z.re ^ 2) * sinh z.im ^ 2) = sea_field_half k ^ 2 * sinh z.im ^ 2
      ring) lt)
  --> le : ‖fieldOf k (↑r ^ 2) (↑r * Complex.cos z)‖ ≤ sea_field_size k
  exact le.trans (le_mul_of_one_le_right ((norm_nonneg _).trans le) (by simp))

/-- In real space a kick has the modulus 1, however large it is in the strip. -/
theorem exists_sampled (hσ : 0 < sea_strip (sea_field_grid k)) (parts : ¬k < 2 → HasParts k) :
    letI g := sea_field_grid k
    ∃ B N, Sampled g (sea_field_eta k) 0 B N (sea_field_peak k) (sea_field_peak k) (dataField k)
      fun i c => fieldOf k (sea_radius g i ^ 2) (sea_radius g i * c) := by
  have s := h.sampled hσ parts
  --> s : Sampled (sea_field_grid k) (sea_field_eta k) 0 0 1 (sea_field_size k) (sea_field_size k) (dataField k) fun i c => fieldOf k (↑(sea_radius (sea_field_grid k) i) ^ 2) (↑(sea_radius (sea_field_grid k) i) * ↑c)
  rw [sea_field_peak, min_def]
  --> ⊢ ∃ B N, Sampled (sea_field_grid k) (sea_field_eta k) 0 B N (if k < 2 then sea_field_size k else if 2 ≤ sea_field_size k then 2 else sea_field_size k) (if k < 2 then sea_field_size k else if 2 ≤ sea_field_size k then 2 else sea_field_size k) (dataField k) …
  split_ifs with hk <;> try exact ⟨_, _, s⟩
  --> hk : ¬k < 2;  h✝ : 2 ≤ sea_field_size k
  --> ⊢ ∃ B N, Sampled (sea_field_grid k) (sea_field_eta k) 0 B N 2 2 (dataField k) …
  simpa only [sub_self, add_zero] using s.exists_trade (fun z => by
    --> z : Space  ⊢ ‖dataField k z‖ ≤ 2
    grw [field_eq_kick (not_lt.1 hk), norm_sub_le, (isKick_shellKick ..).norm_eq]; norm_num) two_pos

/-- A field is smaller than Gaussians about the ends of its dipole. -/
theorem norm_field_le (x : Space) :
    ‖dataField k x‖ ≤ ∑ n ∈ range (phase_size (sea_field_phase k)),
      letI s := phase_first (sea_field_phase k) + n
      (if k < 2 then sea_force_height s 0 0 else 2 * series_height 0 s (sea_slope s 0)) / 2 *
        (gaussian (0.99 * sea_rate s 0) (x - onAxis (sea_field_half k)) +
          gaussian (0.99 * sea_rate s 0) (x - onAxis (-sea_field_half k))) := by
  by_cases hk : k < 2 <;> simp only [hk, sea_field_half, ite_true, ite_false]
  --> hk : k < 2
  --> ⊢ ‖dataField k x‖ ≤ ∑ x_1 ∈ …, sea_force_height (phase_first (sea_field_phase k) + x_1) 0 0 / 2 * (gaussian (0.99 * sea_rate (phase_first (sea_field_phase k) + x_1) 0) (x - onAxis 0) + gaussian (0.99 * sea_rate (phase_first (sea_field_phase k) + x_1) 0) (x - onAxis (-0)))
  · simp only [dataField, fieldOf, hk, ite_true, phaseOfSq, mul_sum, sum_mul]
    --> ⊢ ‖∑ i ∈ …, 2 * ↑(x.ofLp 2) * (dataSeries 1 (phase_first (sea_field_phase k) + i)).ofSq ↑(‖x‖ ^ 2) * I‖ ≤ ∑ x_1 ∈ range (phase_size (sea_field_phase k)), …
    refine norm_sum_le_of_le _ fun n hn =>
      le_trans ?_ ((norm_force_le (z := ‖x‖) (σ := 0) (h.slope hn 0) (by simp)).trans_eq ?_)
    --> n : ℕ;  hn : n ∈ range (phase_size (sea_field_phase k))
    --> ⊢ ‖2 * ↑(x.ofLp 2) * (dataSeries 1 (phase_first (sea_field_phase k) + n)).ofSq ↑(‖x‖ ^ 2) * I‖ ≤ ‖2 * ↑‖x‖ * (dataSeries 1 (phase_first (sea_field_phase k) + n)).ofSq (↑‖x‖ ^ 2)‖
    · simp; gcongr; /-> ⊢ |x.ofLp 2| ≤ ‖x‖ -/ exact PiLp.norm_apply_le x 2
    --> n : ℕ;  hn : n ∈ range (phase_size (sea_field_phase k))
    --> ⊢ sea_force_height (phase_first (sea_field_phase k) + n) 0 0 * rexp (-(0.99 * sea_rate (phase_first (sea_field_phase k) + n) 0) * (↑‖x‖).re ^ 2) = sea_force_height (phase_first (sea_field_phase k) + n) 0 0 / 2 * (gaussian (0.99 * sea_rate (phase_first (sea_field_phase k) + n) 0) (x - onAxis 0) + gaussian (0.99 * sea_rate (phase_first (sea_field_phase k) + n) 0) (x - onAxis (-0)))
    · simp [gaussian, norm_sub_onAxis_sq]; /-> ⊢ … * rexp (-(0.99 * … * ‖x‖ ^ 2)) = … * (rexp (-(0.99 * … * ‖x‖ ^ 2)) + rexp (-(0.99 * … * ‖x‖ ^ 2))) -/ ring
  --> hk : ¬k < 2
  --> ⊢ ‖dataField k x‖ ≤ ∑ x_1 ∈ …, 2 * series_height 0 (phase_first (sea_field_phase k) + x_1) (sea_slope (phase_first (sea_field_phase k) + x_1) 0) / 2 * (gaussian (0.99 * sea_rate (phase_first (sea_field_phase k) + x_1) 0) (x - onAxis (shell_length (sea_field_shell k) / 2)) + gaussian (0.99 * sea_rate (phase_first (sea_field_phase k) + x_1) 0) (x - onAxis (-(shell_length (sea_field_shell k) / 2))))
  rw [field_eq_kick (not_lt.1 hk)]
  --> ⊢ ‖(fun x => shellKick (sea_field_phase k) (sea_field_shell k) x - 1) x‖ ≤ …
  refine (norm_cis_sub_one_le _).trans ?_
  --> ⊢ |dataPhase (sea_field_phase k) (x - (upright (shell_length (sea_field_shell k))).1) - dataPhase (sea_field_phase k) (x - (upright (shell_length (sea_field_shell k))).2)| ≤ …
  rw [← norm_eq_abs, ← Complex.norm_real]
  push_cast [ofReal_dataPhase, phaseOfSq, ← sum_sub_distrib, ← Series.ofReal_eval, upright, neg_div]
  refine norm_sum_le_of_le _ fun n hn => ?_
  --> n : ℕ;  hn : n ∈ range (phase_size (sea_field_phase k))  ⊢ (long)
  have slope := h.slope hn 0
  --> slope : sea_slope (phase_first (sea_field_phase k) + n) 0 ∈ Set.Ioo 0 1  ⊢ (long)
  rw [mul_div_cancel_left₀ _ two_ne_zero, mul_add, series_height_eq]
  apply norm_sub_le_of_le <;> grw [Complex.norm_real, norm_eq_abs, Series.abs_eval_le _ slope]
  all_goals
    unfold gaussian; gcongr
    exacts [Series.height_nonneg _ slope, mul_le_of_le_one_left (rate_pos slope).le (by norm_num)]

/-- **Outside a ball, a field** is below a function of small `L²` norm. -/
theorem exists_tail {r : ℝ} (le : sea_field_half k ≤ r) :
    ∃ F, NormLe volume F (sea_field_beyond k r / √ν) ∧
      ∀ x ∉ ball 0 r, ‖dataField k x‖ ≤ (F x).re := by
  -- Of each Gaussian's rate, 98% gives a small factor outside the ball, and 1% keeps it
  -- square-integrable.
  let H (s) := (if k < 2 then sea_force_height s 0 0 else 2 * series_height 0 s (sea_slope s 0)) / 2
  let E (s) := exp (-0.98 * sea_rate s 0 * (r - sea_field_half k) ^ 2)
  have pos {s} (hs : sea_slope s 0 ∈ Set.Ioo 0 1) : 0 ≤ H s := by
    have := (dataSeries 0 s).height_nonneg hs
    --> this : 0 ≤ (dataSeries 0 s).height (sea_slope s 0)
    have := (dataSeries 1 s).height_nonneg hs
    --> this : 0 ≤ (dataSeries 1 s).height (sea_slope s 0)
    simp only [H, sea_force_height, series_height_eq]
    --> ⊢ 0 ≤ (if k < 2 then 2 * (0 + 5 / √(sea_rate s 0)) * (dataSeries 1 s).height (sea_slope s 0) * rexp (0 ^ 2 / sea_slope s 0 / (2 * series_width s ^ 2)) else 2 * (dataSeries 0 s).height (sea_slope s 0)) / 2
    positivity
  have one {s} (hs : sea_slope s 0 ∈ Set.Ioo 0 1) (y : ℝ) :=
    ((normLe_gaussian (a := sea_rate s 0 / 100) (by linarith [rate_pos hs])).comp
      (measurePreserving_sub_right _ (onAxis y))).const_mul
      (c := E s) (Complex.norm_of_nonneg (exp_pos _).le).le
  --> one : ∀ {s : ℕ}, sea_slope s 0 ∈ Set.Ioo 0 1 → ∀ (y : ℝ), NormLe volume (fun x => ↑(E s) * ↑(gaussian (sea_rate s 0 / 100) (x - onAxis y))) (rexp (-0.98 * sea_rate s 0 * (r - sea_field_half k) ^ 2) * √(gaussianMass (sea_rate s 0 / 100 + sea_rate s 0 / 100)))
  refine ⟨_, (NormLe.sum fun n hn =>
    ((one (h.slope hn 0) (sea_field_half k)).add (one (h.slope hn 0) (-sea_field_half k))).const_mul
      (Complex.norm_of_nonneg (pos (h.slope hn 0))).le).mono ?_, fun x hx => ?_⟩
  · refine ((sum_div ..).trans (sum_congr rfl fun n _ => ?_)).ge
    --> n : ℕ;  x✝ : n ∈ range (phase_size (sea_field_phase k))  ⊢ (long)
    beta_reduce
    rw [div_eq_mul_one_div _ (6 * π ^ 2), ← ν_eq, sqrt_mul' _ ν_pos.le, ← mul_assoc,
      mul_div_cancel_right₀ _ (sqrt_pos.2 ν_pos).ne']
    simp only [H, gaussianMass]; ring_nf
  -- A point outside the ball is far from both ends.
  --> x : Space;  hx : x ∉ ball 0 r
  --> ⊢ ‖dataField k x‖ ≤ (∑ i ∈ range (phase_size (sea_field_phase k)), ↑(H (phase_first (sea_field_phase k) + i)) * (↑(E (phase_first (sea_field_phase k) + i)) * ↑(gaussian (sea_rate (phase_first (sea_field_phase k) + i) 0 / 100) (x - onAxis (sea_field_half k))) + ↑(E (phase_first (sea_field_phase k) + i)) * ↑(gaussian (sea_rate (phase_first (sea_field_phase k) + i) 0 / 100) (x - onAxis (-sea_field_half k))))).re
  grw [h.norm_field_le]
  simp only [Complex.re_sum, Complex.re_ofReal_mul, Complex.add_re, Complex.ofReal_re]
  refine sum_le_sum fun n hn => mul_le_mul_of_nonneg_left ?_ (pos (h.slope hn 0))
  --> n : ℕ;  hn : n ∈ range (phase_size (sea_field_phase k))  ⊢ (long)
  have far (y) (hy : |y| = |sea_field_half k|) :=
    pow_le_pow_left₀ (b := ‖x - onAxis y‖) (sub_nonneg.2 le)
      (by grw [← norm_sub_norm_le, norm_onAxis, hy, abs_of_nonneg h.2.1]; simpa using hx) 2
  --> far : ∀ (y : ℝ), |y| = |sea_field_half k| → (r - sea_field_half k) ^ 2 ≤ ‖x - onAxis y‖ ^ 2  ⊢ (long)
  apply add_le_add <;> rw [gaussian, gaussian, ← exp_add, exp_le_exp] <;>
    nlinarith only [rate_pos (h.slope hn 0), far _ rfl, far _ (abs_neg _)]

end HasSettings

end Jellium.Sharp.Sea

end

end Jellium.Upper.Sharp.Sea.Field

section Jellium.Upper.Sharp.Sea.Product

/-!
# Multiplying a table by a kick

The product is given as another table, and we only have to bound the norm of its error. Tables
decay slowly, but their own inner products are exact. Every other term has a factor of the kick
less 1, which is tiny outside a ball.

If the table `g` stands for `u f`, where `f` is its parent, then

    ‖g - u f‖² = ‖g - f‖² + ν ∫ (|(u - 1) f|² - 2 Re conj (g - f) (u - 1) f).

A shift adds a multiple of `u - 1` itself to the product. Most products take two such steps, one for
the smooth part of the kick and one for its core. The main statement is `ProductChecks.near_kick`.
-/

open MeasureTheory Real Finset Metric Numerics Jellium.Math Jellium.Kick
open Jellium.Dipoles
open Complex (I)
open Jellium.Growth (ν ν_eq ν_pos)
open scoped Shortcuts ComplexConjugate ComplexInnerProductSpace

noncomputable section

namespace Jellium.Sharp.Sea

/-- The change that table `t` should describe, from the values of its field and its parent. -/
def change (t : ℕ) (φ y : ℂ) : ℂ :=
  (((1 + sea_sine t) / 2 : ℝ) * φ + ((1 - sea_sine t) / 2 : ℝ) * conj φ) * (y + sea_shift t)

/-- The terms of the squared error that involve the field, if the table has the value `x`. -/
def mismatch (t : ℕ) (φ x y : ℂ) : ℂ :=
  conj (change t φ y) * (change t φ y + ((-2 : ℝ) * x + (2 : ℝ) * y))

/-- What the checker confirms about rules, grids, fields and products. -/
structure ProductChecks : Prop where
  rules : ∀ q < sea_rules, IsGauss q
  grids : ∀ g < sea_grids, 0 < sea_extent g ∧ 0 < sea_grid_panels g ∧
    ∀ c < sea_grid_panels g, sea_grid_rule g c < sea_rules ∧ 0 < sea_grid_eta g c
  fields : ∀ k < sea_fields,
    sea_field_grid k < min sea_grids sea_field_grids ∧ sea_field_rule k < sea_rules ∧ HasSettings k
  charts : ChartChecks
  charted : ∀ k < sea_fields, k < 2 ∨ sea_is_charted k (sea_field_chart k) = 1
  products : sea_grids_hold sea_field_grids = 1
  /-- A product takes one step or two, and its integrand grows no faster than the data say. -/
  stages : ∀ t < sea_tables,
    (sea_is_direct t = 1 ∨ sea_is_double t = 1) ∧ (sea_fields ≤ sea_step t ∨ sea_growth_holds t = 1)
  /-- Table 0 is the empty field, and no claimed error is negative. -/
  tables : sea_sheets 0 = 0 ∧ sea_is_field 0 = 1 ∧ sea_error 0 = 0 ∧
    ∀ t < sea_tables, 0 ≤ sea_error t

variable {g k t u c l j m sine : ℕ} {r σ B a : ℝ} {v w : Orbital}

theorem ProductChecks.hasParts (h : ProductChecks) (hk : k < sea_fields) (kick : ¬k < 2) :
    HasParts k := fun z hz =>
  have ⟨hn, e, height, re, im⟩ := holds_iff.1 ((h.charted k hk).resolve_left kick)
  have le := h.charts.phase_le hn e (isSquareOf_sq z) (hz.le.trans height)
  ⟨le.1.trans re, le.2.1.trans im⟩

theorem mismatch_re (φ x y : ℂ) :
    (mismatch t φ x y).re =
      letI re := φ.re * (y.re + sea_shift t) - sea_sine t * φ.im * y.im
      letI im := φ.re * y.im + sea_sine t * φ.im * (y.re + sea_shift t)
      re * (re - 2 * (x.re - y.re)) + im * (im - 2 * (x.im - y.im)) := by
  simp [mismatch, change, map_ofNat]; ring

/-- **What the checker computes** for a step. -/
theorem product_spec (h : sea_grid_holds g = 1) (hk : sea_field_grid k = g) (lt : t < sea_tables)
    (lt' : k < sea_fields) (own : sea_step t = k) :
    letI u := sea_start t
    Alike t u ∧ sea_sine t ≤ 1 ∧ (sea_order t = 0 ∨ sea_shift t = 0) ∧ Fits g t ∧ Fits g u ∧
    sea_error u + sea_field_tail k * (sea_sup u + |sea_shift t|) +
      √(gridSum g (sea_field_rule k) (fun i c =>
          mismatch t (fieldOf k (sea_radius g i ^ 2) (sea_radius g i * c)) (gridValue g t i c)
            (gridValue g u i c)) +
        ‖tableVec t - tableVec u‖ ^ 2 + sea_cubature_error t) ≤ sea_error t := by
  unfold sea_grid_holds at h
  extract_lets _ _ _ _ _ _ _ wave field holds at h
  --> test✝ : ℕ → ℕ → ℕ → ℝ;  bessel✝ folded✝ even✝ zernike✝ basis✝ : ℕ → ℕ → ℝ;  wave : ℕ → ℕ → ℕ → ℝ
  --> field holds : ℕ → ℕ
  --> h : (if ∀ a < sea_fields / 343 + 1, ∀ b < 7, ∀ c < 7, ∀ d < 7, holds (343 * a + 49 * b + 7 * c + d) = 1 then 1 else 0) = 1
  have e : wave = gridWave g := rfl
  replace h : holds k = 1 := by
    convert holds_iff.1 h (k / 343) _ (k / 49 % 7) _ (k / 7 % 7) _ (k % 7) _ <;> omega
  rw [show holds k = _ from ite_eq_left ⟨lt', hk⟩] at h
  --> h : field k = 1
  simp only [field, holds_iff, ← imp_iff_not_or, ne_eq, e] at h
  obtain ⟨rank, listed⟩ := h.2 t lt own
  --> rank : sea_rank t < sea_products_below k sea_tables
  --> listed : (∑ t_1 ∈ range sea_tables, if sea_step t_1 = k ∧ sea_rank t_1 = sea_rank t then t_1 else 0) = t
  obtain ⟨order, first, sine, shift, fits, fits', le⟩ := listed ▸ h.1 _ rank
  --> order : sea_order (sea_start t) = sea_order t
  --> first : sea_first_panel (sea_start t) = sea_first_panel t;  sine : sea_sine t ≤ 1
  --> shift : sea_order t = 0 ∨ sea_shift t = 0;  fits : sea_fits g t = 1
  --> fits' : sea_fits g (sea_start t) = 1
  have alike : Alike t (sea_start t) := ⟨order.symm, first.symm⟩
  refine ⟨alike, sine, shift, fits, fits', le_of_eq_of_le ?_ le⟩
  rw [alike.norm_sub_sq, gridSum]
  congr! 8 with i hi b
  --> i : ℕ;  hi : i ∈ range radii✝;  b : ℕ;  a✝ : b ∈ range (sea_rule_size (sea_field_rule k))  ⊢ (long)
  rw [fieldOf_eq]
  simp only [mismatch_re, gridValue, gridPart, sea_kin, order, ite_true, one_ne_zero, ite_false]

/-! ### The error of a product -/

theorem sine_weights (h : sea_sine t ≤ 1) :
    |((1 + sea_sine t) / 2 : ℝ)| + |((1 - sea_sine t) / 2 : ℝ)| = 1 := by
  interval_cases sea_sine t <;> norm_num

/-- The change that a kick makes, as a vector. -/
theorem hasValues_change {U : Space → ℂ} (sine : sea_sine t = 1) (hU : IsKick U)
    (e : dataField k = (U · - 1)) (u : ℕ) :
    HasValues (mulOp U (tableVec u) - tableVec u + (sea_shift t : ℂ) • kickVec U)
      fun z => change t (dataField k z) (tableFun u z) :=
  ((((hasValues_tableVec u).mul hU.memLp).sub (hasValues_tableVec u)).add
    ((hasValues_kickVec hU).smul _)).congr fun z => by simp [change, e, sine]; /-> ⊢ U z * tableFun u z - tableFun u z + ↑(sea_shift t) * (U z - 1) = (U z - 1) * (tableFun u z + ↑(sea_shift t)) -/ ring

/-- The mismatch on a grid, from its three ingredients. -/
theorem sampled_mismatch {B₁ B₂ B₃ N₁ N₂ N₃ : ℕ} {η F X X' Y Y' : ℝ} {φ x y : Space → ℂ}
    {φ' x' y' : ℕ → ℝ → ℂ} (sine : sea_sine t ≤ 1) (shift : m = 0 ∨ sea_shift t = 0)
    (hφ : Sampled g η 0 B₁ N₁ F F φ φ') (hx : Sampled g η m B₂ N₂ X X' x x')
    (hy : Sampled g η m B₃ N₃ Y Y' y y') :
    Sampled g η 0 (2 * (B₁ + B₂ + B₃)) (2 * (N₁ + N₂ + N₃)) (sea_mismatch t F X Y)
      (sea_mismatch t F X' Y') (fun z => mismatch t (φ z) (x z) (y z))
      fun i c => mismatch t (φ' i c) (x' i c) (y' i c) := by
  have product :=
    ((hφ.smul ((1 + sea_sine t) / 2)).add (hφ.conjugate.smul ((1 - sea_sine t) / 2))).mul
      (hy.add (hy.const _ (mod_cast shift : _ ∨ sea_shift t = 0)))
  simp only [← add_mul, sine_weights sine, one_mul, zero_add] at product
  --> product : Sampled g η (↑m) (max B₁ B₁ + max B₃ 0) (max N₁ N₁ + max N₃ 0) (F * (Y + |sea_shift t|)) (F * (Y' + |sea_shift t|)) (fun z => (↑((1 + ↑(sea_sine t)) / 2) * φ z + ↑((1 - ↑(sea_sine t)) / 2) * (starRingEnd ℂ) (φ z)) * (y z + ↑(sea_shift t))) fun i b => (↑((1 + ↑(sea_sine t)) / 2) * φ' i b + ↑((1 - ↑(sea_sine t)) / 2) * (starRingEnd ℂ) (φ' i b)) * (y' i b + ↑(sea_shift t))
  have all := product.conjugate.mul (product.add ((hx.smul (-2)).add (hy.smul 2)))
  rw [abs_neg, abs_two] at all
  unfold sea_mismatch
  --> ⊢ Sampled g η 0 (2 * (B₁ + B₂ + B₃)) (2 * (N₁ + N₂ + N₃)) (have product := F * (Y + |sea_shift t|); product * (product + 2 * (X + Y))) (have product := F * (Y' + |sea_shift t|); product * (product + 2 * (X' + Y'))) … …
  exact all.mono

namespace ProductChecks

variable (h : ProductChecks)
include h

theorem isGrid (hg : g < sea_grids) : IsGrid g :=
  have ⟨pos, one, all⟩ := h.grids g hg
  ⟨pos, one, fun c hc => (all c hc).imp_left (h.rules _)⟩

theorem tableVec_zero : tableVec 0 = 0 ∧ ∀ z, tableFun 0 z = 0 := by
  simp [tableVec, tableFun, overTable, h.tables.1]

/-- **The error of a step**, if the table from which it starts is taken at face value. -/
theorem norm_step_le (lt : t < sea_tables) (hk : k < sea_fields) (own : sea_step t = k)
    (parent : sea_start t = u) (hw : HasValues w fun z => change t (dataField k z) (tableFun u z)) :
    Alike t u ∧ ‖tableVec u + w - tableVec t‖ ≤ sea_error t - sea_error u := by
  obtain ⟨hg, hq, set⟩ := h.fields k hk
  --> hg : sea_field_grid k < min sea_grids sea_field_grids;  hq : sea_field_rule k < sea_rules
  --> set : HasSettings k
  have grid := h.isGrid (lt_min_iff.1 hg).1
  --> grid : IsGrid (sea_field_grid k)
  obtain ⟨alike, sine, shift, fits, fits', le⟩ :=
    parent ▸ product_spec
      (holds_of_recursion _ sea_grids_hold.eq_def h.products (lt_min_iff.1 hg).2) rfl lt hk own
  --> alike : Alike t u;  sine : sea_sine t ≤ 1;  shift : sea_order t = 0 ∨ sea_shift t = 0
  --> fits : Fits (sea_field_grid k) t;  fits' : Fits (sea_field_grid k) u
  --> le : sea_error u + sea_field_tail k * (sea_sup u + |sea_shift t|) + √((gridSum (sea_field_grid k) (sea_field_rule k) fun i c => mismatch t (fieldOf k (↑(sea_radius (sea_field_grid k) i) ^ 2) (↑(sea_radius (sea_field_grid k) i) * ↑c)) (gridValue (sea_field_grid k) t i c) (gridValue (sea_field_grid k) u i c)) + ‖tableVec t - tableVec u‖ ^ 2 + sea_cubature_error t) ≤ sea_error t
  have inside := hasValues_orbitalOf (hw.memLp.indicator
    (measurableSet_ball (x := 0) (ε := sea_extent (sea_field_grid k))).nullMeasurableSet)
  --> inside : HasValues (orbitalOf ((ball 0 (sea_extent (sea_field_grid k))).indicator fun z => change t (dataField k z) (tableFun u z))) ((ball 0 (sea_extent (sea_field_grid k))).indicator fun z => change t (dataField k z) (tableFun u z))
  generalize orbitalOf _ = v at inside
  -- Outside the ball, the field is tiny and the parent is bounded.
  --> v : Orbital;  inside : HasValues v …
  obtain ⟨F, small, tail⟩ := set.exists_tail set.2.2.1
  --> F : Space → ℂ;  small : NormLe volume F (sea_field_beyond k (sea_extent (sea_field_grid k)) / √ν)
  --> tail : ∀ x ∉ ball 0 (sea_extent (sea_field_grid k)), ‖dataField k x‖ ≤ (F x).re
  have pos : 0 ≤ sea_sup u := (norm_nonneg _).trans (norm_tableFun_le u 0)
  have outer := (hw.sub inside).norm_le (small.of_le (b := sea_sup u + |sea_shift t|)
    (hw.sub inside).memLp.aestronglyMeasurable (by positivity) fun z => by
      --> z : Space
      --> ⊢ ‖change t (dataField k z) (tableFun u z) - (ball 0 (sea_extent (sea_field_grid k))).indicator (fun z => change t (dataField k z) (tableFun u z)) z‖ ≤ (sea_sup u + |sea_shift t|) * ‖F z‖
      rw [Set.indicator]; split_ifs with hz
      --> hz : z ∈ ball 0 (sea_extent (sea_field_grid k))  ⊢ ‖… - …‖ ≤ (sea_sup u + |sea_shift t|) * ‖F z‖
      · rw [sub_self, norm_zero]; /-> ⊢ 0 ≤ (sea_sup u + |sea_shift t|) * ‖F z‖ -/ positivity
      --> hz : z ∉ ball 0 (sea_extent (sea_field_grid k))
      --> ⊢ ‖change t (dataField k z) (tableFun u z) - 0‖ ≤ (sea_sup u + |sea_shift t|) * ‖F z‖
      grw [sub_zero, change, norm_mul, norm_add_le, norm_add_le, norm_tableFun_le,
        ← (F z).re_le_norm, ← tail z hz, mul_comm]
      --> ⊢ (sea_sup u + ‖↑(sea_shift t)‖) * (‖↑((1 + ↑(sea_sine t)) / 2) * dataField k z‖ + ‖↑((1 - ↑(sea_sine t)) / 2) * (starRingEnd ℂ) (dataField k z)‖) ≤ (sea_sup u + |sea_shift t|) * ‖dataField k z‖
      simp only [norm_mul, Complex.norm_real, norm_eq_abs, Complex.norm_conj, ← add_mul,
        sine_weights sine, one_mul, le_rfl])
  --> outer : ‖w - v‖ ≤ √ν * ((sea_sup u + |sea_shift t|) * (sea_field_beyond k (sea_extent (sea_field_grid k)) / √ν))
  rw [mul_left_comm, mul_div_cancel₀ _ (sqrt_pos.2 ν_pos).ne', mul_comm] at outer
  --> outer : ‖w - v‖ ≤ sea_field_beyond k (sea_extent (sea_field_grid k)) * (sea_sup u + |sea_shift t|)
  refine ⟨alike, ?_⟩
  --> ⊢ ‖tableVec u + w - tableVec t‖ ≤ sea_error t - sea_error u
  grw [← le, add_assoc, add_sub_cancel_left,
    show tableVec u + w - tableVec t = w - v + (v - (tableVec t - tableVec u)) by abel]
  --> ⊢ ‖w - v + (v - (tableVec t - tableVec u))‖ ≤ sea_field_tail k * (sea_sup u + |sea_shift t|) + √((gridSum (sea_field_grid k) (sea_field_rule k) fun i c => mismatch t (fieldOf k (↑(sea_radius (sea_field_grid k) i) ^ 2) (↑(sea_radius (sea_field_grid k) i) * ↑c)) (gridValue (sea_field_grid k) t i c) (gridValue (sea_field_grid k) u i c)) + ‖tableVec t - tableVec u‖ ^ 2 + sea_cubature_error t)
  refine norm_add_le_of_le outer (le_sqrt_of_sq_le ?_)
  -- Inside, we sum the mismatch over the grid. We bound it in real space and in the strips.
  --> ⊢ ‖v - (tableVec t - tableVec u)‖ ^ 2 ≤ … + sea_cubature_error t
  subst own parent
  --> hk : sea_step t < sea_fields;  hg : sea_field_grid (sea_step t) < min sea_grids sea_field_grids
  --> hq : sea_field_rule (sea_step t) < sea_rules;  set : HasSettings (sea_step t)
  --> grid : IsGrid (sea_field_grid (sea_step t));  fits : Fits (sea_field_grid (sea_step t)) t
  --> small : NormLe volume F (sea_field_beyond (sea_step t) (sea_extent (sea_field_grid (sea_step t))) / √ν)
  --> tail : ∀ x ∉ ball 0 (sea_extent (sea_field_grid (sea_step t))), ‖dataField (sea_step t) x‖ ≤ (F x).re
  --> alike : Alike t (sea_start t);  pos : 0 ≤ sea_sup (sea_start t)
  --> hw : HasValues w fun z => change t (dataField (sea_step t) z) (tableFun (sea_start t) z)
  --> fits' : Fits (sea_field_grid (sea_step t)) (sea_start t)
  --> inside : HasValues v ((ball 0 (sea_extent (sea_field_grid (sea_step t)))).indicator fun z => change t (dataField (sea_step t) z) (tableFun (sea_start t) z))
  --> outer : ‖w - v‖ ≤ sea_field_beyond (sea_step t) (sea_extent (sea_field_grid (sea_step t))) * (sea_sup (sea_start t) + |sea_shift t|)
  --> ⊢ (long)
  obtain ⟨_, _, φ⟩ := set.exists_sampled grid.strip_pos (h.hasParts hk)
  --> φ : Sampled (sea_field_grid (sea_step t)) (sea_field_eta (sea_step t)) 0 w✝¹ w✝ (sea_field_peak (sea_step t)) (sea_field_peak (sea_step t)) (dataField (sea_step t)) fun i c => fieldOf (sea_step t) (↑(sea_radius (sea_field_grid (sea_step t)) i) ^ 2) (↑(sea_radius (sea_field_grid (sea_step t)) i) * ↑c)
  --> ⊢ (long)
  have real := sampled_mismatch sine shift φ (fits.sampled grid set.1)
    (alike.1 ▸ fits'.sampled grid set.1)
  obtain ⟨line, circle⟩ := holds_iff.1 ((h.stages t lt).2.resolve_left hk.not_ge)
  --> line : sea_mismatch t (sea_field_size (sea_step t)) (sea_swell t (sea_strip (sea_field_grid (sea_step t))) (sea_field_eta (sea_step t))) (sea_swell (sea_start t) (sea_strip (sea_field_grid (sea_step t))) (sea_field_eta (sea_step t))) ≤ sea_real_mismatch t * rexp (↑(sea_growth t 0) * sea_strip (sea_field_grid (sea_step t)))
  --> circle : sea_mismatch t (sea_field_size (sea_step t)) (sea_swell t (sea_strip (sea_field_grid (sea_step t))) (sea_field_eta (sea_step t))) (sea_swell (sea_start t) (sea_strip (sea_field_grid (sea_step t))) (sea_field_eta (sea_step t))) * rexp (2 * sea_field_eta (sea_step t)) ≤ sea_real_mismatch t * rexp (↑(sea_growth t 1) * sea_field_eta (sea_step t))
  --> ⊢ (long)
  have all := (sampled_mismatch sine shift (set.sampled grid.strip_pos (h.hasParts hk))
    (fits.swollen grid set.1) (alike.1 ▸ fits'.swollen grid set.1)).trade
    real.norm_le (line.trans_eq' (by simp)) circle
  rw [add_right_comm]
  refine le_trans ?_
    (add_le_add_left (Sampled.integral_le { all with near := real.near } (h.rules _ hq) grid) _)
  --> ⊢ ‖v - (tableVec t - tableVec (sea_start t))‖ ^ 2 ≤ (↑ν * ∫ (z : Space) in ball 0 (sea_extent (sea_field_grid (sea_step t))), mismatch t (dataField (sea_step t) z) (tableFun t z) (tableFun (sea_start t) z)).re + ‖tableVec t - tableVec (sea_start t)‖ ^ 2
  rw [← integral_indicator measurableSet_ball]
  --> ⊢ … ≤ (↑ν * ∫ (x : Space), (ball 0 …).indicator (fun z => …) x).re + …
  refine le_of_eq (.trans ?_ (congrArg (·.re + ‖tableVec t - tableVec (sea_start t)‖ ^ 2)
    ((inside.inner (inside.add (((hasValues_tableVec t).smul (-2)).add
      ((hasValues_tableVec (sea_start t)).smul 2)))).trans ?_)))
  --> ⊢ … = ⟪v, v + (-2 • tableVec t + 2 • tableVec (sea_start t))⟫.re + …
  · simp [norm_sub_sq (𝕜 := ℂ) v, ← Complex.ofReal_pow, inner_sub_right, inner_smul_right]; /-> ⊢ ‖v‖ ^ 2 - 2 * (⟪v, tableVec t⟫.re - ⟪v, tableVec (sea_start t)⟫.re) = ‖v‖ ^ 2 + (-(2 * ⟪v, tableVec t⟫.re) + 2 * ⟪v, tableVec (sea_start t)⟫.re) -/ ring
  --> ⊢ ↑ν * ∫ (z : Space), (starRingEnd ℂ) (… (fun z => change t (dataField (sea_step t) z) (tableFun (sea_start t) z)) z) * ((ball 0 (sea_extent (sea_field_grid (sea_step t)))).indicator (fun z => change t (dataField (sea_step t) z) (tableFun (sea_start t) z)) z + (-2 * tableFun t z + 2 * tableFun (sea_start t) z)) = ↑ν * ∫ (x : Space), (ball 0 (sea_extent (sea_field_grid (sea_step t)))).indicator … x
  · congr! 3; simp only [Set.indicator]; /-> x✝ : Space  ⊢ (starRingEnd ℂ) (if x✝ ∈ ball 0 … then change t (dataField (sea_step t) x✝) (tableFun (sea_start t) x✝) else 0) * ((if x✝ ∈ ball 0 … then change t (dataField (sea_step t) x✝) (tableFun (sea_start t) x✝) else 0) + (-2 * tableFun t x✝ + 2 * tableFun (sea_start t) x✝)) = if x✝ ∈ ball 0 … then mismatch t (dataField (sea_step t) x✝) (tableFun t x✝) (tableFun (sea_start t) x✝) else 0 -/ split_ifs <;> simp [mismatch]

/-- **The error of a product**, if its parent is taken at face value. -/
theorem norm_sub_le (ht : sea_is_product t k sine u a = 1)
    (hw : HasValues w fun z => change t (dataField k z) (tableFun u z)) :
    Alike t u ∧ ‖tableVec u + w - tableVec t‖ ≤ sea_error t - sea_error u := by
  obtain ⟨lt, hk, rfl, -, rfl, -⟩ := holds_iff.1 ht
  --> lt : t < sea_tables;  hk : sea_field t < sea_fields
  --> ht : sea_is_product t (sea_field t) sine (sea_parent t) a = 1
  --> hw : HasValues w fun z => change t (dataField (sea_field t) z) (tableFun (sea_parent t) z)
  --> ⊢ Alike t (sea_parent t) ∧ ‖tableVec (sea_parent t) + w - tableVec t‖ ≤ sea_error t - sea_error (sea_parent t)
  obtain direct | double := (h.stages t lt).1
  --> direct : sea_is_direct t = 1
  · exact h.norm_step_le lt hk (holds_iff.1 direct).1 (holds_iff.1 direct).2 hw
  --> double : sea_is_double t = 1
  obtain ⟨sine, direct, middle, whole, core, rest, first, next, size⟩ := holds_iff.1 double
  --> ht : sea_is_product t (sea_field t) sine✝ (sea_parent t) a = 1;  sine : sea_sine t = 1
  --> direct : sea_is_direct (sea_start t) = 1
  --> middle : sea_is_product (sea_start t) (sea_field (sea_start t)) 1 (sea_parent t) (sea_shift t) = 1
  --> whole : 2 ≤ sea_field t;  core : sea_is_kick (sea_step t) (sea_field_shell (sea_field t)) = 1
  --> rest : sea_is_kick (sea_field (sea_start t)) (sea_field_shell (sea_field t)) = 1
  --> first : phase_first (sea_field_phase (sea_step t)) = phase_first (sea_field_phase (sea_field t))
  --> next : phase_first (sea_field_phase (sea_field (sea_start t))) = phase_first (sea_field_phase (sea_step t)) + phase_size (sea_field_phase (sea_step t))
  --> size : phase_size (sea_field_phase (sea_step t)) + phase_size (sea_field_phase (sea_field (sea_start t))) = phase_size (sea_field_phase (sea_field t))
  obtain ⟨lt', -, -, sine', parent, shift⟩ := holds_iff.1 middle
  --> lt' : sea_start t < sea_tables;  sine' : sea_sine (sea_start t) = 1
  --> parent : sea_parent (sea_start t) = sea_parent t;  shift : sea_shift (sea_start t) = sea_shift t
  simp only [sea_is_kick, sea_is_direct, holds_iff] at core rest direct
  --> core : 2 ≤ sea_step t ∧ sea_step t < sea_fields ∧ sea_field_shell (sea_step t) = sea_field_shell (sea_field t)
  --> rest : 2 ≤ sea_field (sea_start t) ∧ sea_field (sea_start t) < sea_fields ∧ sea_field_shell (sea_field (sea_start t)) = sea_field_shell (sea_field t)
  --> direct : sea_step (sea_start t) = sea_field (sea_start t) ∧ sea_start (sea_start t) = sea_parent (sea_start t)
  have V := hasValues_change sine' (isKick_shellKick ..) (field_eq_kick rest.1) (sea_parent t)
  --> V : HasValues ((mulOp (shellKick (sea_field_phase (sea_field (sea_start t))) (sea_field_shell (sea_field (sea_start t))))) (tableVec (sea_parent t)) - tableVec (sea_parent t) + ↑(sea_shift (sea_start t)) • kickVec (shellKick (sea_field_phase (sea_field (sea_start t))) (sea_field_shell (sea_field (sea_start t))))) fun z => change (sea_start t) (dataField (sea_field (sea_start t)) z) (tableFun (sea_parent t) z)
  have U := hasValues_change sine (isKick_shellKick ..) (field_eq_kick core.1) (sea_start t)
  --> U : HasValues ((mulOp (shellKick (sea_field_phase (sea_step t)) (sea_field_shell (sea_step t)))) (tableVec (sea_start t)) - tableVec (sea_start t) + ↑(sea_shift t) • kickVec (shellKick (sea_field_phase (sea_step t)) (sea_field_shell (sea_step t)))) fun z => change t (dataField (sea_step t) z) (tableFun (sea_start t) z)
  obtain ⟨alike, early⟩ := h.norm_step_le lt' rest.2.1 direct.1 (direct.2.trans parent) V
  --> alike : Alike (sea_start t) (sea_parent t)
  --> early : ‖tableVec (sea_parent t) + ((mulOp (shellKick (sea_field_phase (sea_field (sea_start t))) (sea_field_shell (sea_field (sea_start t))))) (tableVec (sea_parent t)) - tableVec (sea_parent t) + ↑(sea_shift (sea_start t)) • kickVec (shellKick (sea_field_phase (sea_field (sea_start t))) (sea_field_shell (sea_field (sea_start t))))) - tableVec (sea_start t)‖ ≤ sea_error (sea_start t) - sea_error (sea_parent t)
  obtain ⟨alike', late⟩ := h.norm_step_le lt core.2.1 rfl rfl U
  -- The core is unitary, so it passes on the error of the first step.
  --> alike' : Alike t (sea_start t)
  --> late : ‖tableVec (sea_start t) + ((mulOp (shellKick (sea_field_phase (sea_step t)) (sea_field_shell (sea_step t)))) (tableVec (sea_start t)) - tableVec (sea_start t) + ↑(sea_shift t) • kickVec (shellKick (sea_field_phase (sea_step t)) (sea_field_shell (sea_step t)))) - tableVec t‖ ≤ sea_error t - sea_error (sea_start t)
  have kick := isKick_shellKick (sea_field_phase (sea_step t)) (sea_field_shell (sea_step t))
  --> kick : IsKick (shellKick (sea_field_phase (sea_step t)) (sea_field_shell (sea_step t)))
  have error {w f} (u t) (h : HasValues w f) :=
    ((hasValues_tableVec u).add h).sub (hasValues_tableVec t)
  --> error : ∀ {w : Orbital} {f : Space → ℂ} (u t : ℕ), HasValues w f → HasValues (tableVec u + w - tableVec t) fun z => tableFun u z + f z - tableFun t z
  refine ⟨⟨alike'.1.trans alike.1, alike'.2.trans alike.2⟩,
    le_of_eq_of_le (congrArg _ ?_)
      ((norm_add_le_of_le late (norm_mulOp_apply_le kick.memLp (kick.1 · |>.le) early)).trans_eq
        (by ring))⟩
  refine (error _ _ hw).unique ((error _ _ U).add ((error _ _ V).mul kick.memLp)) fun z => ?_
  --> z : Space  ⊢ (long)
  simp [change, field_eq_kick, whole, core, rest, sine, sine', shift,
    shellKick_split _ first next size]
  ring

theorem near_self (ht : t < sea_tables) : Near t (tableVec t) := by
  simpa [Near] using h.tables.2.2.2 t ht

/-- A table of a field itself, or of its real part. -/
theorem near_of_empty (ht : sea_is_product t k sine 0 a = 1)
    (hw : HasValues w fun z =>
      ((1 + sine) / 2 * dataField k z + (1 - sine) / 2 * conj (dataField k z)) * a) : Near t w := by
  obtain ⟨-, -, -, rfl, -, rfl⟩ := holds_iff.1 ht
  --> ht : sea_is_product t k (sea_sine t) 0 (sea_shift t) = 1
  --> hw : HasValues w fun z => ((1 + ↑(sea_sine t)) / 2 * dataField k z + (1 - ↑(sea_sine t)) / 2 * (starRingEnd ℂ) (dataField k z)) * ↑(sea_shift t)
  simpa [h.tableVec_zero, h.tables, Near] using
    (h.norm_sub_le ht (hw.congr (by simp [change, h.tableVec_zero]))).2

/-- **A kick doesn't magnify the error of the parent.** -/
theorem near_kick {U : Space → ℂ} (hU : IsKick U) (e : dataField k = (U · - 1))
    (ht : sea_is_product t k 1 u a = 1) (hv : Near u v) :
    Alike t u ∧ Near t (mulOp U v + (a : ℂ) • kickVec U) := by
  obtain ⟨-, -, -, sine, -, rfl⟩ := holds_iff.1 ht
  --> sine : sea_sine t = 1;  ht : sea_is_product t k 1 u (sea_shift t) = 1
  --> ⊢ Alike t u ∧ Near t ((mulOp U) v + ↑(sea_shift t) • kickVec U)
  refine (h.norm_sub_le ht (hasValues_change sine hU e u)).imp_right fun le => ?_
  --> le : ‖tableVec u + ((mulOp U) (tableVec u) - tableVec u + ↑(sea_shift t) • kickVec U) - tableVec t‖ ≤ sea_error t - sea_error u
  --> ⊢ Near t ((mulOp U) v + ↑(sea_shift t) • kickVec U)
  unfold Near
  --> ⊢ ‖(mulOp U) v + ↑(sea_shift t) • kickVec U - tableVec t‖ ≤ sea_error t
  convert norm_add_le_of_le le (norm_mulOp_apply_le hU.memLp (hU.1 · |>.le) hv) using 1
  --> ⊢ … = ‖tableVec u + ((mulOp U) (tableVec u) - tableVec u + ↑(sea_shift t) • kickVec U) - tableVec t + (mulOp U) (v - tableVec u)‖
  exacts [by rw [map_sub]; congr 1; abel, by ring]

end ProductChecks

end Jellium.Sharp.Sea

end

end Jellium.Upper.Sharp.Sea.Product

section Jellium.Upper.Sharp.Sea.Amplitude

/-!
# The amplitude and the determinant of a kick

The amplitude is nearly that of a local field. We choose this field so that the rest has almost no
diagonal, and is therefore orthogonal to all local fields, wherever they are.

In formulas `Z = Q ζ P + Y`, up to a small error from the outer kick. The local field `ζ` is table
12 of the kick, and `Y` is `nonlocal`. Kick `p = 2 a + s` is the one that shell `a` gives to sea
`s`, and `Kicks.py` lists the roles of its tables.

The main statements are `KickChecks.tabled`, `Tabled.hsLe_outer`, `Tabled.hsLe_nonlocal` and
`Tabled.norm_seaDet`.
-/

open MeasureTheory Real Finset Numerics Jellium.Math Jellium.Kick Jellium.Dipoles
open scoped Shortcuts ComplexConjugate ComplexInnerProductSpace

noncomputable section

namespace Jellium.Sharp.Sea

/-- What the checker confirms about all kicks. -/
structure KickChecks : Prop extends ProductChecks, MatrixChecks where
  kicks : ∀ p < sea_kicks, sea_products_hold p = 1 ∧ sea_peak p ≤ 0.64 ∧
    ∀ e < sea_diagonals p, sea_error (sea_kick_table p tabInnerKick) + sea_slack p + sea_misfit p ≤
      sea_error (sea_kick_table p (2 + e))

/-- The inner (0) and outer (1) factors of kick `p`. -/
def partKick (p i : ℕ) : Space → ℂ := shellKick (sea_field_phase (sea_kick_field p i)) (p / 2)

/-- The tables of kick `p` describe `w`, with the inner factor `u` and the outer factor `v`. -/
structure Tabled (p : ℕ) (u v w : Space → ℂ) : Prop where
  solved : IsSolved p u
  outer : IsOdd v
  whole : IsOdd w
  product : mulOp v * mulOp u = mulOp w
  fields (role : ℕ) (lt : role < 13 := by omega) : sea_is_field (sea_kick_table p role) = 1
  peak_le : sea_peak p ≤ 0.64
  near_inner : Near (sea_kick_table p tabInnerKick) (kickVec u)
  density : Near (sea_kick_table p tabDensity) (diagonal (amplitude 1 u))
  near_outer : Near (sea_kick_table p tabOuterKick) (kickVec v)
  inner_link : Near (sea_kick_table p tabInnerLink) (mulOp u (squareVec v))
  whole_link : Near (sea_kick_table p tabWholeLink) (mulOp w (squareVec v))
  near : Near (sea_kick_table p tabWholeKick) (kickVec w)

/-- The even (0) or odd (1) part of an operator. -/
def parityPart (parity : ℕ) (A : Op) : Op :=
  (2⁻¹ : ℂ) • (A + (-1 : ℂ) ^ parity • (inversion * A * inversion))

/-- What the local field of kick `p` leaves of the amplitude of its inner factor `u`. -/
def nonlocal (p : ℕ) (u : Space → ℂ) : Op :=
  amplitude 1 u - excite (tableVec (sea_kick_table p tabInnerField))

variable {p t t' : ℕ} {u v w : Space → ℂ} {x y : Orbital}

theorem isOdd_shellKick (e a : ℕ) : IsOdd (shellKick e a) :=
  ⟨isKick_shellKick e a, fun z => by
    --> ⊢ shellKick e a (-z) = (starRingEnd ℂ) (shellKick e a z)
    simp only [shellKick, dipoleKick, conj_cis, dataPhase, upright, norm_sub_onAxis_sq, norm_neg,
      PiLp.neg_apply]
    --> ⊢ cis (phase_value 0 e (‖z‖ ^ 2 - 2 * (shell_length a / 2) * -z.ofLp 2 + (shell_length a / 2) ^ 2) - phase_value 0 e (‖z‖ ^ 2 - 2 * (-shell_length a / 2) * -z.ofLp 2 + (-shell_length a / 2) ^ 2)) = cis (-(phase_value 0 e (‖z‖ ^ 2 - 2 * (shell_length a / 2) * z.ofLp 2 + (shell_length a / 2) ^ 2) - phase_value 0 e (‖z‖ ^ 2 - 2 * (-shell_length a / 2) * z.ofLp 2 + (-shell_length a / 2) ^ 2)))
    ring_nf⟩

/-- The whole kick is the product of its outer and inner factors. -/
theorem KickChecks.shellKick_eq (h : KickChecks) (hp : p < sea_kicks) :
    shellKick (p % 2) (p / 2) = fun z => partKick p 1 z * partKick p 0 z := funext fun z => by
  --> ⊢ shellKick (p % 2) (p / 2) z = partKick p 1 z * partKick p 0 z
  obtain ⟨-, -, -, -, first, next, size, -⟩ := holds_iff.1 (h.kicks p hp).1
  --> first : phase_first (sea_field_phase (sea_kick_field p 0)) = phase_first (p % 2)
  --> next : phase_first (sea_field_phase (sea_kick_field p 1)) = phase_first (sea_field_phase (sea_kick_field p 0)) + phase_size (sea_field_phase (sea_kick_field p 0))
  --> size : phase_size (sea_field_phase (sea_kick_field p 0)) + phase_size (sea_field_phase (sea_kick_field p 1)) = phase_size (p % 2)
  exact shellKick_split _ first next size z

/-- Far away, a kick differs from 1 by no more than its two factors together. -/
theorem KickChecks.exists_tail (h : KickChecks) (hp : p < sea_kicks) {r : ℝ}
    (le : shell_length (p / 2) / 2 ≤ r) :
    letI tail (i) := sea_field_beyond (sea_kick_field p i) r
    ∃ F, NormLe MeasureTheory.volume F ((tail 0 + tail 1) / √Growth.ν) ∧
      ∀ x ∉ Metric.ball 0 r, ‖shellKick (p % 2) (p / 2) x - 1‖ ≤ ‖F x‖ := by
  obtain ⟨ku, kv, su, sv, -, -, -, t₀, -, -, t₆, -⟩ := holds_iff.1 (h.kicks p hp).1
  --> ku : 2 ≤ sea_kick_field p 0;  kv : 2 ≤ sea_kick_field p 1
  --> su : sea_field_shell (sea_kick_field p 0) = p / 2;  sv : sea_field_shell (sea_kick_field p 1) = p / 2
  --> t₀ : sea_is_product ((fun role => sea_kick_table p role) 0) (sea_kick_field p 0) 1 0 1 = 1
  --> t₆ : sea_is_product ((fun role => sea_kick_table p role) 6) (sea_kick_field p 1) 1 0 1 = 1
  obtain ⟨F, hF, inner⟩ := (h.fields _ (holds_iff.1 t₀).2.1).2.2.exists_tail (r := r)
    (by rwa [sea_field_half, ite_eq_right ku.not_gt, su])
  --> F : Space → ℂ;  hF : NormLe volume F (sea_field_beyond (sea_kick_field p 0) r / √Growth.ν)
  --> inner : ∀ x ∉ Metric.ball 0 r, ‖dataField (sea_kick_field p 0) x‖ ≤ (F x).re
  obtain ⟨G, hG, outer⟩ := (h.fields _ (holds_iff.1 t₆).2.1).2.2.exists_tail (r := r)
    (by rwa [sea_field_half, ite_eq_right kv.not_gt, sv])
  --> G : Space → ℂ;  hG : NormLe volume G (sea_field_beyond (sea_kick_field p 1) r / √Growth.ν)
  --> outer : ∀ x ∉ Metric.ball 0 r, ‖dataField (sea_kick_field p 1) x‖ ≤ (G x).re
  refine ⟨_, (hF.add hG).mono (add_div ..).ge, fun x hx => ?_⟩
  --> x : Space;  hx : x ∉ Metric.ball 0 r  ⊢ ‖shellKick (p % 2) (p / 2) x - 1‖ ≤ ‖F x + G x‖
  grw [← (F x + G x).re_le_norm, Complex.add_re, ← inner x hx, ← outer x hx, h.shellKick_eq hp,
    norm_sub_le_norm_sub_add_norm_sub _ (partKick p 1 x), ← mul_sub_one]
  --> ⊢ ‖partKick p 1 x * (partKick p 0 x - 1)‖ + ‖partKick p 1 x - 1‖ ≤ ‖dataField (sea_kick_field p 0) x‖ + ‖dataField (sea_kick_field p 1) x‖
  simp [field_eq_kick, ku, kv, su, sv, partKick, (isKick_shellKick ..).norm_eq]

/-- **The tables of a kick**, one product after another. -/
theorem KickChecks.tabled (h : KickChecks) (hp : p < sea_kicks) :
    Tabled p (partKick p 0) (partKick p 1) (shellKick (p % 2) (p / 2)) := by
  obtain ⟨ku, kv, su, sv, -, -, -, t₀, t₁, t₄, t₆, t₇, t₈, t₉, t₁₀, t₁₁, fields⟩ :=
    holds_iff.1 (h.kicks p hp).1
  --> ku : 2 ≤ sea_kick_field p 0;  kv : 2 ≤ sea_kick_field p 1
  --> su : sea_field_shell (sea_kick_field p 0) = p / 2;  sv : sea_field_shell (sea_kick_field p 1) = p / 2
  --> t₀ : sea_is_product ((fun role => sea_kick_table p role) 0) (sea_kick_field p 0) 1 0 1 = 1
  --> t₁ : sea_is_product ((fun role => sea_kick_table p role) 1) (sea_kick_field p 0) 1 ((fun role => sea_kick_table p role) 0) (-1) = 1
  --> t₄ : sea_is_product ((fun role => sea_kick_table p role) 4) (sea_kick_field p 0) 1 ((fun role => sea_kick_table p role) 2) 1 = 1
  --> t₆ : sea_is_product ((fun role => sea_kick_table p role) 6) (sea_kick_field p 1) 1 0 1 = 1
  --> t₇ : sea_is_product ((fun role => sea_kick_table p role) 7) (sea_kick_field p 1) 0 0 (-2) = 1
  --> t₈ : sea_is_product ((fun role => sea_kick_table p role) 8) (sea_kick_field p 1) 1 ((fun role => sea_kick_table p role) 7) 0 = 1
  --> t₉ : sea_is_product ((fun role => sea_kick_table p role) 9) (sea_kick_field p 0) 1 ((fun role => sea_kick_table p role) 7) 0 = 1
  --> t₁₀ : sea_is_product ((fun role => sea_kick_table p role) 10) (sea_kick_field p 0) 1 ((fun role => sea_kick_table p role) 8) 0 = 1
  --> t₁₁ : sea_is_product ((fun role => sea_kick_table p role) 11) (sea_kick_field p 0) 1 ((fun role => sea_kick_table p role) 6) 1 = 1
  --> fields : ∀ role < 13, sea_is_field ((fun role => sea_kick_table p role) role) = 1
  have e := h.shellKick_eq hp
  --> e : shellKick (p % 2) (p / 2) = fun z => partKick p 1 z * partKick p 0 z
  obtain ⟨hu, hv, hw⟩ :
      IsOdd (partKick p 0) ∧ IsOdd (partKick p 1) ∧ IsOdd (shellKick (p % 2) (p / 2)) :=
    ⟨isOdd_shellKick .., isOdd_shellKick .., isOdd_shellKick ..⟩
  obtain ⟨eu, ev⟩ := And.intro (field_eq_kick ku) (field_eq_kick kv)
  --> eu : dataField (sea_kick_field p 0) = fun x => shellKick (sea_field_phase (sea_kick_field p 0)) (sea_field_shell (sea_kick_field p 0)) x - 1
  --> ev : dataField (sea_kick_field p 1) = fun x => shellKick (sea_field_phase (sea_kick_field p 1)) (sea_field_shell (sea_kick_field p 1)) x - 1
  rw [su, ← partKick] at eu
  --> eu : dataField (sea_kick_field p 0) = fun x => partKick p 0 x - 1
  rw [sv, ← partKick] at ev
  -- Three tables have no parent. Each of the others inherits the error of an earlier one.
  --> ev : dataField (sea_kick_field p 1) = fun x => partKick p 1 x - 1
  have inner := h.near_of_empty t₀ ((hasValues_kickVec hu.1).congr (by simp [eu]))
  --> inner : Near ((fun role => sea_kick_table p role) 0) (kickVec (partKick p 0))
  have outer := h.near_of_empty t₆ ((hasValues_kickVec hv.1).congr (by simp [ev]))
  --> outer : Near ((fun role => sea_kick_table p role) 6) (kickVec (partKick p 1))
  have square := h.near_of_empty t₇ ((hasValues_squareVec hv.1).congr fun z => by simp [ev]; /-> z : Space  ⊢ 2 - partKick p 1 z - (starRingEnd ℂ) (partKick p 1 z) = -((2⁻¹ * (partKick p 1 z - 1) + 2⁻¹ * ((starRingEnd ℂ) (partKick p 1 z) - 1)) * 2) -/ ring)
  --> square : Near ((fun role => sea_kick_table p role) 7) (squareVec (partKick p 1))
  obtain ⟨⟨A, P, F, computed⟩, -, peak, errors⟩ := And.intro (h.computed hp fields) (h.kicks p hp)
  --> A : ℕ → Op;  P : ℕ → ℕ → ℕ → Op;  F : Op;  computed : Computed p A P F;  peak : sea_peak p ≤ 0.64
  --> errors : ∀ e < sea_diagonals p, sea_error (sea_kick_table p 0) + sea_slack p + sea_misfit p ≤ sea_error (sea_kick_table p (2 + e))
  have solved := computed.isSolved (by linarith) hu inner
    (by simpa [sub_eq_add_neg] using (h.near_kick hu.1 eu t₁ inner).2) fields errors
  --> solved : IsSolved p (partKick p 0)
  refine ⟨solved, hv, hw, by rw [e, mulOp_mul hv.memLp hu.memLp], fields, peak, inner, ?_, outer,
    ?_, ?_, ?_⟩
  --> ⊢ Near (sea_kick_table p 4) (diagonal (amplitude 1 (partKick p 0)))
  · simpa [diagonal_amplitude solved.weak] using (h.near_kick hu.1 eu t₄ solved.inverse).2
  --> ⊢ Near (sea_kick_table p 9) ((mulOp (partKick p 0)) (squareVec (partKick p 1)))
  · simpa using (h.near_kick hu.1 eu t₉ square).2
  --> ⊢ Near (sea_kick_table p 10) ((mulOp (shellKick (p % 2) (p / 2))) (squareVec (partKick p 1)))
  · rw [e, mulOp_mulOp hv.memLp hu.memLp, mulOp_comm hv.memLp hu.memLp]
    --> ⊢ Near (sea_kick_table p 10) ((mulOp (partKick p 0)) ((mulOp (partKick p 1)) (squareVec (partKick p 1))))
    simpa using (h.near_kick hu.1 eu t₁₀ (h.near_kick hv.1 ev t₈ square).2).2
  --> ⊢ Near (sea_kick_table p 11) (kickVec (shellKick (p % 2) (p / 2)))
  · convert (h.near_kick hu.1 eu t₁₁ outer).2
    --> ⊢ kickVec (shellKick (p % 2) (p / 2)) = (mulOp (partKick p 0)) (kickVec (partKick p 1)) + ↑1 • kickVec (partKick p 0)
    exact (hasValues_kickVec hw.1).unique
      (((hasValues_kickVec hv.1).mul hu.memLp).add ((hasValues_kickVec hu.1).smul _))
      fun z => by simp [e]; /-> z : Space  ⊢ partKick p 1 z * partKick p 0 z - 1 = partKick p 0 z * (partKick p 1 z - 1) + (partKick p 0 z - 1) -/ ring

/-- The norm of the even or odd part of an operator, from its overlaps with itself and with its
mirror image. -/
theorem hsLe_parityPart {A : Op} {s : ℝ} (hA : IsHS A) (parity : ℕ)
    (h : ∑ flip ∈ range 2,
      (-1) ^ (flip * parity) * (hsInner (inversion ^ flip * A * inversion ^ flip) A).re ≤ s) :
    HSLe (parityPart parity A) √(s / 2) := by
  have hB := (hA.hsLe.contract_left norm_inversion_le).contract_right norm_inversion_le
  --> hB : HSLe (inversion * A * inversion) (hsNorm A)
  refine ((hA.add (hB.isHS.smul _)).smul _).hsLe_sqrt ?_
  --> ⊢ hsNorm (2⁻¹ • (A + (-1) ^ parity • (inversion * A * inversion))) ^ 2 ≤ s / 2
  rw [hsNorm_smul, mul_pow, hA.hsNorm_add_sq (hB.isHS.smul _), hsNorm_smul, hsInner, mul_smul_comm,
    trace_smul, ← hsInner, ← hsInner_sandwich hA hA star_inversion]
  --> ⊢ ‖2⁻¹‖ ^ 2 * (hsNorm A ^ 2 + 2 * ((-1) ^ parity * hsInner (inversion * A * inversion) A).re + (‖(-1) ^ parity‖ * hsNorm (inversion * A * inversion)) ^ 2) ≤ s / 2
  rcases parity.even_or_odd with e | e <;>
    simp [sum_range_succ, e.neg_one_pow, hA.hsInner_self, -Complex.ofReal_pow] at h ⊢ <;>
    linarith [hB.sq_le]

theorem proj_mul_nonlocal : 𝐏 * nonlocal p u = 0 := by
  rw [nonlocal, mul_sub, proj_mul_amplitude, proj_mul_excite, sub_zero]

namespace Tabled

variable (h : Tabled p u v w)
include h

theorem form_eq (n flip a b : ℕ) (lt : n < 3 ∧ a < 13 ∧ b < 13 := by omega) :
    sea_kick_form p n flip a b = ⟪(inversion ^ flip) (tableVec (sea_kick_table p a)),
      (structureOp ^ n) (tableVec (sea_kick_table p b))⟫.re := by
  rw [inner_fields (h.fields a) (h.fields b) n flip]; /-> ⊢ sea_kick_form p n flip a b = (↑(sea_form n flip (sea_kick_table p a) (sea_kick_table p b))).re -/ rfl

/-! ### The inner kick -/

theorem isHS_nonlocal : IsHS (nonlocal p u) := (isHS_amplitude h.solved.weak.1).sub (isHS_excite _)

/-- The nonlocal rest has only a small diagonal. -/
theorem stray : ‖diagonal (nonlocal p u)‖ ≤ sea_stray p := by
  rw [nonlocal, map_sub, diagonal_excite]
  --> ⊢ ‖diagonal (amplitude 1 u) - structureOp (tableVec (sea_kick_table p 5))‖ ≤ sea_stray p
  refine (norm_sub_le_norm_sub_add_norm_sub ..).trans (add_le_add h.density (le_sqrt_of_sq_le ?_))
  --> ⊢ ‖tableVec (sea_kick_table p 4) - …‖ ^ 2 ≤ sea_kick_form p 0 0 4 4 - 2 * sea_kick_form p 1 0 5 4 + sea_kick_form p 2 0 5 5
  rw [norm_sub_sq (𝕜 := ℂ), inner_re_symm, ← inner_self_eq_norm_sq (𝕜 := ℂ),
    ← inner_self_eq_norm_sq (𝕜 := ℂ), inner_structureOp, inner_structureOp, h.form_eq 0 0 4 4,
    h.form_eq 1 0 5 4, h.form_eq 2 0 5 5]
  rfl

/-- The norms of the even and odd parts of the nonlocal rest. Its cross terms with the local field
involve only the density. -/
theorem hsLe_nonlocal (parity : ℕ) :
    HSLe (parityPart parity (nonlocal p u)) (sea_nonlocal p parity) := by
  refine hsLe_parityPart h.isHS_nonlocal parity (sum_le_sum fun flip lt => ?_)
  --> flip : ℕ;  lt : flip ∈ range 2
  --> ⊢ (-1) ^ (flip * parity) * (hsInner (inversion ^ flip * nonlocal p u * inversion ^ flip) (nonlocal p u)).re ≤ (-1) ^ (flip * parity) * (sea_amplitude_form p flip - 2 * sea_kick_form p 0 flip 5 4 + sea_kick_form p 1 flip 5 5) + sea_amplitude_error p flip + 2 * sea_norm (sea_kick_table p 5) * sea_error (sea_kick_table p 4)
  have own := re_bounds (h.solved.form flip (mem_range.1 lt))
  --> own : sea_amplitude_form p flip - sea_amplitude_error p flip ≤ (hsInner (inversion ^ flip * amplitude 1 u * inversion ^ flip) (amplitude 1 u)).re ∧ (hsInner (inversion ^ flip * amplitude 1 u * inversion ^ flip) (amplitude 1 u)).re ≤ sea_amplitude_form p flip + sea_amplitude_error p flip
  have cross := (Complex.abs_re_le_norm _).trans <| (norm_inner_le_norm (𝕜 := ℂ) ..).trans <|
    mul_le_mul (norm_pow_apply_le (n := flip) (norm_inversion · |>.le)
        (norm_tableVec (sea_kick_table p tabInnerField)).le)
      h.density (norm_nonneg _) (sqrt_nonneg _)
  --> cross : |⟪(inversion ^ flip) (tableVec (sea_kick_table p 5)), diagonal (amplitude 1 u) - tableVec (sea_kick_table p 4)⟫.re| ≤ sea_norm (sea_kick_table p 5) * sea_error (sea_kick_table p 4)
  have turn (x) : inversion ^ flip * excite x * inversion ^ flip =
      excite ((inversion ^ flip) x) := by
    fin_cases lt <;> simp [excite_inversion]
  have hZ := isHS_amplitude h.solved.weak.1
  --> hZ : IsHS (amplitude 1 u)
  rw [inner_sub_right, Complex.sub_re, abs_le] at cross
  --> cross : -(sea_norm (sea_kick_table p 5) * sea_error (sea_kick_table p 4)) ≤ ⟪…, diagonal (amplitude 1 u)⟫.re - ⟪(inversion ^ flip) (tableVec (sea_kick_table p 5)), tableVec (sea_kick_table p 4)⟫.re ∧ ⟪(inversion ^ flip) (tableVec (sea_kick_table p 5)), diagonal (amplitude 1 u)⟫.re - ⟪(inversion ^ flip) (tableVec (sea_kick_table p 5)), tableVec (sea_kick_table p 4)⟫.re ≤ …
  rw [h.form_eq 0 flip 5 4, h.form_eq 1 flip 5 5, nonlocal, mul_sub, sub_mul, turn]
  simp only [← inner_hsMatrix (((hZ.mul_left _).mul_right _).sub (isHS_excite _))
      (hZ.sub (isHS_excite _)),
    map_sub, inner_sub_left, inner_sub_right, inner_hsMatrix, (hZ.mul_left _).mul_right, hZ,
    isHS_excite, hsInner_excites]
  rw [hsInner_sandwich hZ (isHS_excite _) (by simp), turn, ← conj_hsInner _ (amplitude 1 u),
    hsInner_excite hZ proj_mul_amplitude]
  rcases neg_one_pow_eq_or ℝ (flip * parity) with e | e <;>
    simp only [e, Complex.sub_re, Complex.conj_re, pow_zero, pow_one, one_apply_eq_self] <;>
    linarith

/-! ### The whole kick -/

theorem undo : star (mulOp v) * mulOp w = mulOp u := by
  rw [← h.product, ← mul_assoc, (mulOp_unitary h.outer.1).1, one_mul]

/-- The tables bound the commutators of `Outer.lean`, for the inner kick and for the whole one. -/
theorem exists_links :
    ∃ a b a' b', CrossNormsLe (mulOp v) u a b ∧ CrossNormsLe (star (mulOp v)) w a' b' ∧
      a + a' ≤ sea_link p ∧ a + b + (a' + b') ≤ √2 * sea_link p := by
  obtain ⟨a, b, one, le, sum⟩ := exists_crossNormsLe h.solved.weak.1 h.outer.1
    (mul_le_mul_of_nonneg_left
      (re_bounds (h.inner_link.form h.near_inner (h.fields tabInnerLink)
        (h.fields tabInnerKick) 1 0)).2 zero_le_two)
  --> a b : ℝ;  one : CrossNormsLe (mulOp v) u a b
  --> le : a ≤ √(2 * (sea_form 1 0 (sea_kick_table p 9) (sea_kick_table p 0) + sea_form_error (sea_kick_table p 9) (sea_kick_table p 0)))
  --> sum : a + b ≤ √2 * √(2 * (sea_form 1 0 (sea_kick_table p 9) (sea_kick_table p 0) + sea_form_error (sea_kick_table p 9) (sea_kick_table p 0)))
  obtain ⟨a', b', two, le', sum'⟩ :=
    exists_crossNormsLe h.whole.1 h.outer.1 (mul_le_mul_of_nonneg_left
      (re_bounds (h.whole_link.form h.near (h.fields tabWholeLink) (h.fields tabWholeKick) 1 0)).2
      zero_le_two)
  --> a' b' : ℝ;  two : CrossNormsLe (mulOp v) w a' b'
  --> le' : a' ≤ √(2 * (sea_form 1 0 (sea_kick_table p 10) (sea_kick_table p 11) + sea_form_error (sea_kick_table p 10) (sea_kick_table p 11)))
  --> sum' : a' + b' ≤ √2 * √(2 * (sea_form 1 0 (sea_kick_table p 10) (sea_kick_table p 11) + sea_form_error (sea_kick_table p 10) (sea_kick_table p 11)))
  exact ⟨a, b, a', b', one, two.conjugate h.outer.1, add_le_add le le',
    (add_le_add sum sum').trans (mul_add ..).ge⟩

/-- Both defects are close to the checker's matrix. -/
theorem defects : HasDefect p u ∧ HasDefect p w := by
  obtain ⟨a, b, a', b', one, two, le, -⟩ := h.exists_links
  --> a b a' b' : ℝ;  one : CrossNormsLe (mulOp v) u a b;  two : CrossNormsLe (star (mulOp v)) w a' b'
  --> le : a + a' ≤ sea_link p
  have step := (one.hsLe_defect two h.solved.weak.1 h.whole.1 h.product h.undo).mono le
  --> step : HSLe (defect w - defect u) (sea_link p)
  exact ⟨h.solved.defect h.solved.weak.1 (step.contract_left (norm_zero.trans_le zero_le_one)).fit,
    h.solved.defect h.whole.1 step⟩

theorem peak_lt : sea_peak p < 1 := h.peak_le.trans_lt (by norm_num)

theorem weak : IsWeakKick 1 w ∧ ‖seaInverse 1 w‖ ≤ (√(1 - sea_peak p))⁻¹ :=
  norm_inverse_le h.whole.1 h.defects.2.peak h.peak_lt

/-- The outer kick adds about `Q (i Im v) P` to the amplitude. We compare the amplitudes in both
directions, and in the mean only that odd part of `v` remains. -/
theorem hsLe_change :
    HSLe (amplitude 1 w - amplitude 1 u - excite ((2⁻¹ : ℂ) • (kickVec v - inversion (kickVec v))))
      (sea_link p / (√2 * (1 - sea_peak p))) := by
  obtain ⟨⟨⟨le, -⟩, le', -⟩, a, b, a', b', one, two, -, sum⟩ := And.intro h.defects h.exists_links
  --> le : ‖defect u‖ ≤ sea_peak p
  --> det✝¹ : ∃ s ∈ Set.Icc (sea_series p 1) (sea_series p 0), ‖seaDet 1 u‖ = rexp (-(hsNorm (excitation 1 u) ^ 2 + s) / 2)
  --> le' : ‖defect w‖ ≤ sea_peak p
  --> det✝ : ∃ s ∈ Set.Icc (sea_series p 1) (sea_series p 0), ‖seaDet 1 w‖ = rexp (-(hsNorm (excitation 1 w) ^ 2 + s) / 2)
  --> a b a' b' : ℝ;  one : CrossNormsLe (mulOp v) u a b;  two : CrossNormsLe (star (mulOp v)) w a' b'
  --> sum : a + b + (a' + b') ≤ √2 * sea_link p
  refine (hsLe_half
    ((one.hsLe_amplitude two h.solved.weak.1 h.whole.1 h.product le le' h.peak_lt).sub
      (two.hsLe_amplitude
        (by rwa [star_star]) h.whole.1 h.solved.weak.1 h.undo le' le h.peak_lt))).fit ?_ ?_
  --> ⊢ 2⁻¹ • (amplitude 1 w - amplitude 1 u - (1 - 𝐏) * ((mulOp v - 1) * 𝐏) - (amplitude 1 u - amplitude 1 w - (1 - 𝐏) * ((star (mulOp v) - 1) * 𝐏))) = amplitude 1 w - amplitude 1 u - …
  · rw [map_smul, map_sub, h.outer.inversion_kickVec, excite_apply, excite_apply,
      localOp_kickVec h.outer.1, localOp_kickVec h.outer.conjugate, star_mulOp h.outer.memLp]
    --> ⊢ 2⁻¹ • (… - (amplitude 1 u - amplitude 1 w - (1 - 𝐏) * (((mulOp fun x => (starRingEnd ℂ) (v x)) - 1) * 𝐏))) = amplitude 1 w - amplitude 1 u - 2⁻¹ • ((1 - 𝐏) * ((mulOp v - 1) * 𝐏) - (1 - 𝐏) * (((mulOp fun x => (starRingEnd ℂ) (v x)) - 1) * 𝐏))
    module
  --> ⊢ ((a + b') / (1 - sea_peak p) + (a' + b) / (1 - sea_peak p)) / 2 ≤ sea_link p / (√2 * (1 - sea_peak p))
  · rw [← add_div, div_right_comm, ← div_div, div_eq_mul_inv _ √2, ← sqrt_div_self]
    --> ⊢ (a + b' + (a' + b)) / 2 / (1 - sea_peak p) ≤ sea_link p * (√2 / 2) / (1 - sea_peak p)
    gcongr ?_ / _ <;> linarith [h.peak_lt]

/-- **The amplitude** is that of table 12, plus the inner kick's rest, plus a small error. -/
theorem hsLe_outer :
    HSLe (amplitude 1 w - excite (tableVec (sea_kick_table p tabWholeField)) - nonlocal p u)
      (sea_outer p) := by
  let T (role) := tableVec (sea_kick_table p role)
  have odd := hsLe_half
    ((hsLe_excite h.near_outer).sub (hsLe_excite ((norm_inversion _).trans_le h.near_outer)))
  --> odd : HSLe (2⁻¹ • (excite (kickVec v - tableVec (sea_kick_table p 6)) - excite (inversion (kickVec v - tableVec (sea_kick_table p 6))))) ((sea_error (sea_kick_table p 6) + sea_error (sea_kick_table p 6)) / 2)
  rw [add_self_div_two] at odd
  --> odd : HSLe … (sea_error (sea_kick_table p 6))
  refine ((h.hsLe_change.add odd).add (hsLe_excite
    (v := (2⁻¹ : ℂ) • (T 6 - inversion (T 6)) + (T 5 - T 12)) (le_sqrt_of_sq_le ?_))).congr
    (by simp only [nonlocal, map_sub, map_add, map_smul, T]; module)
  simp (disch := omega) only [@h.form_eq]
  simp [norm_add_sq (𝕜 := ℂ), norm_sub_sq (𝕜 := ℂ), norm_smul, mul_pow, norm_inversion,
    sum_range_succ, T, inner_sub_left, inner_sub_right, inner_smul_left, inner_inversion,
    ← Complex.ofReal_pow]
  linarith

/-- **The modulus of the determinant.** -/
theorem norm_seaDet : ‖seaDet 1 w‖ ∈ Set.Icc (sea_det p 0) (sea_det p 1) := by
  obtain ⟨-, -, -, s, ⟨_, _⟩, eq⟩ := h.defects
  --> s : ℝ;  eq : ‖seaDet 1 w‖ = rexp (-(hsNorm (excitation 1 w) ^ 2 + s) / 2);  left✝ : sea_series p 1 ≤ s
  --> right✝ : s ≤ sea_series p 0
  have pairs := re_bounds (h.near.form h.near (h.fields tabWholeKick) (h.fields tabWholeKick) 1 0)
  --> pairs : sea_form 1 0 (sea_kick_table p 11) (sea_kick_table p 11) - sea_form_error (sea_kick_table p 11) (sea_kick_table p 11) ≤ ⟪(inversion ^ 0) (kickVec w), (structureOp ^ 1) (kickVec w)⟫.re ∧ ⟪(inversion ^ 0) (kickVec w), (structureOp ^ 1) (kickVec w)⟫.re ≤ sea_form 1 0 (sea_kick_table p 11) (sea_kick_table p 11) + sea_form_error (sea_kick_table p 11) (sea_kick_table p 11)
  rw [pow_one, pow_zero, one_apply_eq_self, ← hsInner_excites, excite_kickVec h.whole.1,
    (h.whole.isHS 1).hsInner_self, Complex.ofReal_re] at pairs
  --> pairs : … ≤ hsNorm (excitation 1 w) ^ 2 ∧ hsNorm (excitation 1 w) ^ 2 ≤ …
  constructor <;> simp only [eq, sea_det, exp_le_exp, sea_kick_form, sea_kick_slip] <;> linarith

end Tabled

end Jellium.Sharp.Sea

end

end Jellium.Upper.Sharp.Sea.Amplitude

section Jellium.Upper.Sharp.Sea.Hole

/-!
# The holes at the ends of a dipole

Each solves `T h = e`, where `e` is the free hole. The solution is given as data, and the residual
of this equation bounds its error. The two holes are `A + i B` and `A - i B`, for two tables with
real coefficients.

We also verify tables for the product of the two holes, which gives the exchange hole of the dipole,
and for their squared moduli. `localOp v w` is the product of `v` with an orbital `w` of the sea.
The main statements are `HasHoles.near`, `HasHoles.entry` and `KickChecks.hasHoles`.
-/

open MeasureTheory Real Finset Numerics Jellium.Math Jellium.Kick Jellium.Dipoles
open Complex (I)
open scoped Shortcuts ComplexConjugate ComplexInnerProductSpace

noncomputable section

namespace Jellium.Sharp.Sea

/-- The hole at the upper (`σ = 1`) or lower (`σ = -1`) end of the dipole of shell `a`. -/
def hole (a : ℕ) (σ : ℝ) : Orbital :=
  seaInverse 1 (shellKick 0 a) (freeHole (onAxis (σ * (shell_length a / 2))))

/-- The table for `hole a σ` (role 0), or for its product with the kick (role 2). -/
def holeTab (a role : ℕ) (σ : ℝ) : Orbital :=
  tableVec (sea_hole_table a role) + (σ * I) • tableVec (sea_hole_table a (role + 1))

/-- The squared moduli of two holes, combined so that conjugation exchanges them. -/
def densities (k l : Orbital) : Orbital :=
  ((1 + I) / 2) • localOp (bar k) k + ((1 - I) / 2) • localOp (bar l) l

/-- Table `t` has the order 0, and only orbitals of the sea below the level `L`. -/
def IsLow (L t : ℕ) : Prop :=
  sea_order t = 0 ∧ sea_first_panel t = 0 ∧ sea_sheets t ≤ 1 ∧
  ∀ l < sea_degrees t, sea_terms t 0 l ≤ (L + 1 - l) / 2

theorem IsLow.order_eq {L t : ℕ} (h : IsLow L t) : sea_order t = 0 := h.1

theorem IsLow.panel_eq {L t : ℕ} (h : IsLow L t) : sea_first_panel t = 0 := h.2.1

theorem IsLow.terms_le {L t : ℕ} (h : IsLow L t) :
    ∀ l < sea_degrees t, sea_terms t 0 l ≤ (L + 1 - l) / 2 := h.2.2.2

/-- The tables of the holes of shell `a`. -/
structure HasHoles (a : ℕ) : Prop where
  length_pos : 0 < shell_length a
  inverse : IsWeakKick 1 (shellKick 0 a) ∧
    ‖seaInverse 1 (shellKick 0 a)‖ ≤ (√(1 - sea_peak (2 * a)))⁻¹
  low : ∀ e < 2, IsLow (sea_hole_levels a) (sea_hole_table a e)
  kicked : ∀ e < 2, Alike (sea_hole_table a (e + 2)) (sea_hole_table a e) ∧
    Near (sea_hole_table a (e + 2)) (mulOp (shellKick 0 a) (tableVec (sea_hole_table a e)))

variable {a t L role : ℕ} {σ : ℝ}

theorem norm_bar_sub (v w : Orbital) : ‖bar v - bar w‖ = ‖v - w‖ := by
  obtain ⟨⟨_, h⟩, _, k⟩ := And.intro (exists_hasValues v) (exists_hasValues w)
  --> w✝¹ : Space → ℂ;  h : HasValues v w✝¹;  w✝ : Space → ℂ;  k : HasValues w w✝
  rw [(h.conjugate.sub k.conjugate).unique (h.sub k).conjugate (by simp), norm_bar]

theorem hasValues_holeTab (a : ℕ) (σ : ℝ) :
    HasValues (holeTab a tabHoleA σ) fun z =>
      tableFun (sea_hole_table a tabHoleA) z + σ * I * tableFun (sea_hole_table a tabHoleB) z :=
  (hasValues_tableVec _).add ((hasValues_tableVec _).smul _)

namespace IsLow

variable (h : IsLow L t)
include h

theorem proj : 𝐏 (tableVec t) = tableVec t := by
  rw [proj_tableVec h.panel_eq, tableVec, sum_eq_single 0 (by grind [h.2.2.1]) sheet_eq_zero]

/-- The table's orbital, summed by the levels `n = l + 2 j`. -/
theorem by_levels :
    tableVec t = ∑ n ∈ range L, ∑ j ∈ range (n / 2 + 1),
      (sea_coeff t 0 (n - 2 * j) j : ℂ) • basis 0 (n - 2 * j) j 0 := by
  rw [← h.proj, proj_tableVec h.panel_eq, sheet, sum_sigma', sum_sigma']
  --> ⊢ ∑ x ∈ (range (sea_degrees t)).sigma fun l => range (sea_terms t 0 l), ↑(sea_coeff t 0 x.fst x.snd) • basis (sea_panel t 0) x.fst x.snd ↑(sea_order t) = ∑ x ∈ (range L).sigma fun n => range (n / 2 + 1), ↑(sea_coeff t 0 (x.fst - 2 * x.snd) x.snd) • basis 0 (x.fst - 2 * x.snd) x.snd 0
  refine sum_of_injOn (fun x => ⟨x.1 + 2 * x.2, x.2⟩) (by rintro ⟨⟩ - ⟨⟩; grind) (fun x hx => ?_)
    (fun x hx no => ?_) (by simp [sea_panel, h.order_eq, h.panel_eq])
  --> x : (_ : ℕ) × ℕ;  hx : x ∈ ↑((range (sea_degrees t)).sigma fun l => range (sea_terms t 0 l))
  --> ⊢ (fun x => ⟨x.fst + 2 * x.snd, x.snd⟩) x ∈ ↑((range L).sigma fun n => range (n / 2 + 1))
  · have := h.terms_le x.1; simp at hx ⊢; /-> this : x.fst < sea_degrees t → sea_terms t 0 x.fst ≤ (L + 1 - x.fst) / 2;  hx : x.fst < sea_degrees t ∧ x.snd < sea_terms t 0 x.fst  ⊢ x.fst + 2 * x.snd < L ∧ x.snd ≤ (x.fst + 2 * x.snd) / 2 -/ omega
  --> x : (_ : ℕ) × ℕ;  hx : x ∈ (range L).sigma fun n => range (n / 2 + 1)
  --> no : x ∉ (fun x => ⟨x.fst + 2 * x.snd, x.snd⟩) '' ↑((range (sea_degrees t)).sigma fun l => range (sea_terms t 0 l))
  --> ⊢ ↑(sea_coeff t 0 (x.fst - 2 * x.snd) x.snd) • basis 0 (x.fst - 2 * x.snd) x.snd 0 = 0
  rw [sea_coeff_eq,
    ite_eq_right fun lt => no ⟨⟨x.1 - 2 * x.2, x.2⟩, by simp [lt, term_spec (mem_range.2 lt)],
      by cases x; simp at hx ⊢; omega⟩, zero_smul]

/-- Each inversion changes the sign of the odd levels. -/
theorem mirrored (k : ℕ) :
    inversion^[k] (tableVec t) = ∑ n ∈ range L, ∑ j ∈ range (n / 2 + 1),
      ((-1) ^ (k * n) * sea_coeff t 0 (n - 2 * j) j : ℂ) • basis 0 (n - 2 * j) j 0 := by
  induction k with
  --> ⊢ (⇑inversion)^[0] (tableVec t) = ∑ n ∈ range L, ∑ j ∈ range (n / 2 + 1), ((-1) ^ (0 * n) * ↑(sea_coeff t 0 (n - 2 * j) j)) • basis 0 (n - 2 * j) j 0
  | zero => simpa using h.by_levels
  | succ k ih =>
    --> ih : (⇑inversion)^[k] (tableVec t) = ∑ n ∈ range L, ∑ j ∈ range (n / 2 + 1), ((-1) ^ (k * n) * ↑(sea_coeff t 0 (n - 2 * j) j)) • basis 0 (n - 2 * j) j 0
    --> ⊢ (⇑inversion)^[k + 1] (tableVec t) = ∑ n ∈ range L, ∑ j ∈ range (n / 2 + 1), ((-1) ^ ((k + 1) * n) * ↑(sea_coeff t 0 (n - 2 * j) j)) • basis 0 (n - 2 * j) j 0
    simp only [Function.iterate_succ_apply', ih, map_sum, map_smul]
    --> ⊢ ∑ x ∈ range L, ∑ x_1 ∈ range (x / 2 + 1), ((-1) ^ (k * x) * ↑(sea_coeff t 0 (x - 2 * x_1) x_1)) • inversion (basis 0 (x - 2 * x_1) x_1 0) = …
    congr! 2 with n _ j hj
    --> n : ℕ;  a✝ : n ∈ range L;  j : ℕ;  hj : j ∈ range (n / 2 + 1)
    --> ⊢ ((-1) ^ (k * n) * ↑(sea_coeff t 0 (n - 2 * j) j)) • inversion (basis 0 (n - 2 * j) j 0) = …
    rw [inversion_basis (by simp), neg_one_pow_congr (m := n - 2 * j) (n := n) (by grind)]
    --> ⊢ … • (-1) ^ n • basis 0 (n - 2 * j) j 0 = …
    module

/-- The product of two tables of low orbitals, of which the second may be conjugated. -/
theorem hasValues_product {u : ℕ} (h' : IsLow L u) (lens : LensChecks) (hL : L ≤ sea_most_levels)
    (flip : ℕ) :
    HasValues (∑ n ∈ range L, ∑ o ∈ range L,
        pairVec n o fun k => ∑ j ∈ range (o / 2 + 1),
          (∑ i ∈ range (n / 2 + 1),
              sea_coeff t 0 (n - 2 * i) i * sea_gaunt (sea_triple 0 (n - 2 * i) (o - 2 * j)) k) *
            ((-1) ^ (flip * o) * sea_coeff u 0 (o - 2 * j) j))
      fun z => tableFun t z * conj^[flip] (tableFun u z) := by
  have turned (k : ℕ) :
      HasValues (𝐏 (inversion^[k] (tableVec u))) fun z => conj^[k] (tableFun u z) := by
    induction k with
    --> ⊢ HasValues (𝐏 ((⇑inversion)^[0] (tableVec u))) fun z => (⇑(starRingEnd ℂ))^[0] (tableFun u z)
    | zero => simpa [h'.proj] using hasValues_tableVec u
    | succ k ih =>
      --> ih : HasValues (𝐏 ((⇑inversion)^[k] (tableVec u))) fun z => (⇑(starRingEnd ℂ))^[k] (tableFun u z)
      --> ⊢ HasValues (𝐏 ((⇑inversion)^[k + 1] (tableVec u))) fun z => (⇑(starRingEnd ℂ))^[k + 1] (tableFun u z)
      rw [Function.iterate_succ_apply', ← mul_apply_eq_comp, ← inversion_mul_proj]
      --> ⊢ HasValues ((inversion * 𝐏) ((⇑inversion)^[k] (tableVec u))) fun z => (⇑(starRingEnd ℂ))^[k + 1] (tableFun u z)
      exact ih.inversion.congr (by simp [tableFun_neg h'.order_eq])
  convert ((hasValues_tableVec t).diagonal_ketBra (inversion^[flip + 1] (tableVec u))).congr
    (g := fun z => tableFun t z * conj^[flip] (tableFun u z)) fun z => by
      --> z : Space  ⊢ (starRingEnd ℂ) (seaValue ((⇑inversion)^[flip + 1] (tableVec u)) z) * tableFun t z = …
      rw [(turned _).seaValue_eq ((Complex.continuous_conj.iterate _).comp (by fun_prop))]
      --> ⊢ (starRingEnd ℂ) ((fun z => (⇑(starRingEnd ℂ))^[flip + 1] (tableFun u z)) z) * tableFun t z = …
      simp [Function.iterate_succ_apply', -Function.iterate_succ, mul_comm]
  --> ⊢ … = diagonal (ketBra (tableVec t) ((⇑inversion)^[flip + 1] (tableVec u)))
  rw [Function.iterate_succ_apply', h'.mirrored, h.by_levels]
  --> ⊢ … = diagonal (ketBra (∑ n ∈ range L, ∑ j ∈ range (n / 2 + 1), ↑(sea_coeff t 0 (n - 2 * j) j) • basis 0 (n - 2 * j) j 0) (inversion (∑ n ∈ range L, ∑ j ∈ range (n / 2 + 1), ((-1) ^ (flip * n) * ↑(sea_coeff u 0 (n - 2 * j) j)) • basis 0 (n - 2 * j) j 0)))
  simp only [ketBra, map_sum _ _ (range L), _root_.sum_apply]
  --> ⊢ … = ∑ x ∈ range L, ∑ x_1 ∈ range L, diagonal (((InnerProductSpace.rankOne ℂ) (∑ j ∈ range (x_1 / 2 + 1), ↑(sea_coeff t 0 (x_1 - 2 * j) j) • basis 0 (x_1 - 2 * j) j 0)) (inversion (∑ j ∈ range (x / 2 + 1), ((-1) ^ (flip * x) * ↑(sea_coeff u 0 (x - 2 * j) j)) • basis 0 (x - 2 * j) j 0)))
  rw [sum_comm]
  --> ⊢ (∑ y ∈ range L, ∑ x ∈ range L, pairVec x y fun k => ∑ j ∈ range (y / 2 + 1), (∑ i ∈ range (x / 2 + 1), sea_coeff t 0 (x - 2 * i) i * sea_gaunt (sea_triple 0 (x - 2 * i) (y - 2 * j)) k) * ((-1) ^ (flip * y) * sea_coeff u 0 (y - 2 * j) j)) = …
  congr! 2 with o ho n hn
  -- Both sides are bilinear, and agree on two orbitals of the basis.
  --> o : ℕ;  ho : o ∈ range L;  n : ℕ;  hn : n ∈ range L  ⊢ (long)
  simp only [map_sum, map_smulₛₗ, _root_.sum_apply, smul_apply, smul_sum, pairVec, sum_mul,
    Complex.ofReal_sum, sum_smul, sum_comm (s := range ((n + o) / 2 + 1))]
  congr! 2 with j hj i hi
  --> j : ℕ;  hj : j ∈ range (o / 2 + 1);  i : ℕ;  hi : i ∈ range (n / 2 + 1)  ⊢ (long)
  have key := lens.diagonal_orbs hL (m := 0) (x := ⟨n - 2 * i, i⟩) (y := ⟨o - 2 * j, j⟩)
    (by grind) (by grind)
  --> key : diagonal (ketBra (labelVec 0 ⟨n - 2 * i, i⟩) (inversion (labelVec 0 ⟨o - 2 * j, j⟩))) = pairVec (⟨n - 2 * i, i⟩.fst + 2 * ⟨n - 2 * i, i⟩.snd) (⟨o - 2 * j, j⟩.fst + 2 * ⟨o - 2 * j, j⟩.snd) (sea_gaunt (sea_triple (Int.natAbs 0) ⟨n - 2 * i, i⟩.fst ⟨o - 2 * j, j⟩.fst))
  --> ⊢ (long)
  simp (disch := grind) only [labelVec, ketBra, Nat.sub_add_cancel] at key
  --> key : diagonal (((InnerProductSpace.rankOne ℂ) (basis 0 (n - 2 * i) i 0)) (inversion (basis 0 (o - 2 * j) j 0))) = pairVec n o (sea_gaunt (sea_triple (Int.natAbs 0) (n - 2 * i) (o - 2 * j)))
  --> ⊢ (long)
  simp only [key, pairVec, smul_sum]
  congr! 1; simp; /-> a✝ : x✝ ∈ range ((n + o) / 2 + 1)  ⊢ (↑(sea_coeff t 0 (n - 2 * i) i) * ↑(sea_gaunt (sea_triple 0 (n - 2 * i) (o - 2 * j)) x✝) * ((-1) ^ (flip * o) * ↑(sea_coeff u 0 (o - 2 * j) j))) • lensVec n o (sea_degree n o x✝) = ((-1) ^ (flip * o) * ↑(sea_coeff u 0 (o - 2 * j) j)) • sea_coeff t 0 (n - 2 * i) i • sea_gaunt (sea_triple 0 (n - 2 * i) (o - 2 * j)) x✝ • lensVec n o (sea_degree n o x✝) -/ module

end IsLow

namespace HasHoles

variable (h : HasHoles a)
include h

theorem kind (lt : role < 4) :
    sea_order (sea_hole_table a role) = 0 ∧ sea_first_panel (sea_hole_table a role) = 0 := by
  obtain ⟨⟨_, _, -⟩, ⟨_, _⟩, -⟩ :=
    And.intro (h.low _ (role.mod_lt two_pos)) (h.kicked _ (role.mod_lt two_pos))
  --> left✝² : sea_order (sea_hole_table a (role % 2)) = 0
  --> left✝¹ : sea_first_panel (sea_hole_table a (role % 2)) = 0
  --> left✝ : sea_order (sea_hole_table a (role % 2 + 2)) = sea_order (sea_hole_table a (role % 2))
  --> right✝ : sea_first_panel (sea_hole_table a (role % 2 + 2)) = sea_first_panel (sea_hole_table a (role % 2))
  interval_cases role <;> simp_all

theorem proj : 𝐏 (holeTab a tabHoleA σ) = holeTab a tabHoleA σ := by
  simp [holeTab, (h.low 0 two_pos).proj, (h.low 1 one_lt_two).proj]

section

variable (hσ : σ = 1 ∨ σ = -1)
include hσ

/-- On the axis, the even degrees are real and the odd ones imaginary. -/
theorem value_end (kind : sea_order t = 0 ∧ sea_first_panel t = 0) :
    ⟪freeHole (onAxis (σ * (shell_length a / 2))), tableVec t⟫ =
      sea_end_value a t 0 + σ * I * sea_end_value a t 1 := by
  let ω : Dir := ⟨onAxis σ, by rcases hσ with e | e <;> simp [e, norm_onAxis]⟩
  rw [← seaValue, ← seaValue_proj, proj_tableVec kind.2,
    show onAxis (σ * (shell_length a / 2)) = (shell_length a / 2) • ω.1 by
      ext; /-> i✝ : Fin 3  ⊢ (onAxis (σ * (shell_length a / 2))).ofLp i✝ = ((shell_length a / 2) • ↑ω).ofLp i✝ -/ simp [ω, onAxis, mul_comm]]
  --> ⊢ seaValue (sheet t 0) ((shell_length a / 2) • ↑ω) = ↑(sea_end_value a t 0) + ↑σ * I * ↑(sea_end_value a t 1)
  simp only [seaValue, sheet, inner_sum, sea_end_value, Complex.ofReal_sum, mul_sum,
    ← sum_add_distrib, sea_panel, kind, sea_zernike_eq (half_pos h.length_pos)]
  congr! 2 with l _ j
  --> l : ℕ;  a✝¹ : l ∈ range (sea_degrees t);  j : ℕ;  a✝ : j ∈ range (sea_terms t 0 l)
  --> ⊢ ⟪freeHole ((shell_length a / 2) • ↑ω), ↑(sea_coeff t 0 l j) • basis (0 + 2 * 0) l j ↑0⟫ = ↑(if l % 2 = 0 then (-1) ^ (l / 2 + j) * √(2 * ↑l + 1) * levelRadial (l + 2 * j) (shell_length a / 2) * sea_coeff t 0 l j else 0) + ↑σ * I * ↑(if l % 2 = 1 then (-1) ^ (l / 2 + j) * √(2 * ↑l + 1) * levelRadial (l + 2 * j) (shell_length a / 2) * sea_coeff t 0 l j else 0)
  rw [inner_smul_right, ← seaValue, Nat.cast_zero, seaValue_basis (by simp), sphY_zero, I_pow_eq]
  --> ⊢ ↑(sea_coeff t 0 l j) * (((-1) ^ ((l + 2 * j) / 2) * if (l + 2 * j) % 2 = 0 then 1 else I) * ↑(levelRadial (l + 2 * j) (shell_length a / 2)) * ↑(zonal l ((↑ω).ofLp 2))) = …
  rcases hσ with rfl | rfl <;> rcases l.mod_two_eq_zero_or_one with e | e <;>
    simp [ω, onAxis, zonal, legendre, gegenbauer_neg, gegenbauer_one, e,
      neg_one_pow_eq_pow_mod_two l, Nat.add_mul_div_left] <;> ring

/-- The tables `A` and `B` have a real inner product, so the norm of `A ± i B` has no cross term. -/
theorem norm_proj_sq (lt : role < 3) :
    ‖𝐏 (holeTab a role σ)‖ ^ 2 = sea_sheet_square (sea_hole_table a role) 0 +
      sea_sheet_square (sea_hole_table a (role + 1)) 0 := by
  obtain ⟨one, two⟩ :=
    And.intro (h.kind (role := role) (by omega)) (h.kind (role := role + 1) (by omega))
  --> one : sea_order (sea_hole_table a role) = 0 ∧ sea_first_panel (sea_hole_table a role) = 0
  --> two : sea_order (sea_hole_table a (role + 1)) = 0 ∧ sea_first_panel (sea_hole_table a (role + 1)) = 0
  rw [holeTab, map_add, map_smul, proj_tableVec one.2, proj_tableVec two.2, norm_add_sq (𝕜 := ℂ),
    norm_smul, inner_smul_right]
  --> ⊢ ‖sheet (sea_hole_table a role) 0‖ ^ 2 + 2 * RCLike.re (↑σ * I * ⟪sheet (sea_hole_table a role) 0, sheet (sea_hole_table a (role + 1)) 0⟫) + (‖↑σ * I‖ * ‖sheet (sea_hole_table a (role + 1)) 0‖) ^ 2 = …
  rcases hσ with rfl | rfl <;>
    simpa [norm_sheet_sq] using Alike.inner_sheets_im (by simp [Alike, one, two])

theorem near_kicked :
    ‖mulOp (shellKick 0 a) (holeTab a tabHoleA σ) - holeTab a tabKickedA σ‖ ≤
      sea_error (sea_hole_table a tabKickedA) + sea_error (sea_hole_table a tabKickedB) := by
  rw [holeTab, holeTab, map_add, map_smul, add_sub_add_comm, ← smul_sub]
  --> ⊢ ‖(mulOp (shellKick 0 a)) (tableVec (sea_hole_table a 0)) - tableVec (sea_hole_table a 2) + (↑σ * I) • ((mulOp (shellKick 0 a)) (tableVec (sea_hole_table a (0 + 1))) - tableVec (sea_hole_table a (2 + 1)))‖ ≤ …
  refine norm_add_le_of_le (h.kicked 0 two_pos).2 (le_trans ?_ (h.kicked 1 one_lt_two).2)
  --> ⊢ ‖…‖ ≤ ‖(mulOp (shellKick 0 a)) (tableVec (sea_hole_table a 1)) - tableVec (sea_hole_table a (1 + 2))‖
  rcases hσ with rfl | rfl <;> simp only [norm_smul] <;> simp

/-- **The error of a hole**, from the residual of its equation. -/
theorem near : ‖hole a σ - holeTab a tabHoleA σ‖ ≤ sea_hole_error a := by
  rw [← seaInverse_toeplitz h.inverse.1 (holeTab a tabHoleA σ), hole, ← map_sub,
    toeplitz_hole h.proj]
  --> ⊢ ‖(seaInverse 1 (shellKick 0 a)) (freeHole (onAxis (σ * (shell_length a / 2))) - 𝐏 ((mulOp (shellKick 0 a)) (holeTab a 0 σ)))‖ ≤ sea_hole_error a
  simp only [sea_hole_error, div_eq_inv_mul _ √_, add_assoc √_]
  --> ⊢ … ≤ (√(1 - sea_peak (2 * a)))⁻¹ * (√(sea_sheet_square (sea_hole_table a 2) 0 + sea_sheet_square (sea_hole_table a 3) 0 - 2 * (sea_end_value a (sea_hole_table a 2) 0 - sea_end_value a (sea_hole_table a 3) 1) + 1) + (sea_error (sea_hole_table a 2) + sea_error (sea_hole_table a 3)))
  refine ContinuousLinearMap.le_of_opNorm_le_of_le _ h.inverse.2
    ((norm_sub_le_norm_sub_add_norm_sub _ (𝐏 (holeTab a tabKickedA σ)) _).trans
      (add_le_add (le_sqrt_of_sq_le ?_) ?_))
  --> ⊢ ‖… - 𝐏 (holeTab a 2 σ)‖ ^ 2 ≤ … + 1
  · rw [norm_sub_sq (𝕜 := ℂ), h.norm_proj_sq hσ (by simp), norm_freeHole, ← seaValue, seaValue_proj,
      seaValue, holeTab, inner_add_right, inner_smul_right, h.value_end hσ (h.kind (by simp)),
      h.value_end hσ (h.kind (by simp))]
    --> ⊢ 1 ^ 2 - 2 * RCLike.re (↑(sea_end_value a (sea_hole_table a 2) 0) + ↑σ * I * ↑(sea_end_value a (sea_hole_table a 2) 1) + ↑σ * I * (↑(sea_end_value a (sea_hole_table a (2 + 1)) 0) + ↑σ * I * ↑(sea_end_value a (sea_hole_table a (2 + 1)) 1))) + (… + sea_sheet_square (sea_hole_table a (2 + 1)) 0) ≤ sea_sheet_square (sea_hole_table a 2) 0 + … - … + 1
    rcases hσ with rfl | rfl <;> simp <;> linarith
  --> ⊢ ‖𝐏 (holeTab a 2 σ) - …‖ ≤ sea_error (sea_hole_table a 2) + sea_error (sea_hole_table a 3)
  · rw [norm_sub_rev, ← map_sub]; /-> ⊢ ‖𝐏 ((mulOp (shellKick 0 a)) (holeTab a 0 σ) - holeTab a 2 σ)‖ ≤ … -/ exact norm_fermiProj_apply_le (h.near_kicked hσ)

theorem norm_holeTab :
    ‖holeTab a tabHoleA σ‖ =
      √(sea_norm (sea_hole_table a tabHoleA) ^ 2 + sea_norm (sea_hole_table a tabHoleB) ^ 2) := by
  rw [← h.proj, ← sqrt_sq (norm_nonneg _), h.norm_proj_sq hσ three_pos]
  --> ⊢ √(sea_sheet_square (sea_hole_table a 0) 0 + sea_sheet_square (sea_hole_table a (0 + 1)) 0) = …
  simp [← norm_sheet_sq, ← proj_tableVec, h.kind, (h.low _ _).proj, norm_tableVec]

/-- The error of a hole's product with something of the same size and error. -/
theorem slip {v w : Orbital} (near : ‖v - w‖ ≤ sea_hole_error a)
    (size : ‖w‖ = ‖holeTab a tabHoleA σ‖) :
    ‖localOp v (hole a σ) - localOp w (holeTab a tabHoleA σ)‖ ≤ sea_hole_slip a := by
  have mul {v w : Orbital} {s t} (hv : ‖v‖ ≤ s) (hw : ‖w‖ ≤ t) :=
    (localOp v).le_of_opNorm_le_of_le (hsLe_localOp hv).norm_le hw
  --> mul : ∀ {v w : Orbital} {s t : ℝ}, ‖v‖ ≤ s → ‖w‖ ≤ t → ‖(localOp v) w‖ ≤ s * t
  refine le_of_eq_of_le (congrArg _ (by simp)) ((norm_add_le_of_le
    (mul near (norm_add_le_of_le (h.near hσ) size.ge)) (mul size.le (h.near hσ))).trans ?_)
  --> ⊢ sea_hole_error a * (sea_hole_error a + ‖w‖) + ‖holeTab a 0 σ‖ * sea_hole_error a ≤ sea_hole_slip a
  simp only [sea_hole_slip, sea_hole_size, size, h.norm_holeTab hσ]
  --> ⊢ sea_hole_error a * (sea_hole_error a + √(sea_norm (sea_hole_table a 0) ^ 2 + sea_norm (sea_hole_table a 1) ^ 2)) + √(sea_norm (sea_hole_table a 0) ^ 2 + sea_norm (sea_hole_table a 1) ^ 2) * sea_hole_error a ≤ (2 * √(sea_norm (sea_hole_table a 0) ^ 2 + sea_norm (sea_hole_table a 1) ^ 2) + sea_hole_error a) * sea_hole_error a
  linarith

end

/-- **The entry between the ends** is either hole, taken at the other end. We take the mean. -/
theorem entry :
    ‖ownEntry dataPhase (upright (shell_length a)) - sea_entry a‖ ≤ sea_hole_error a := by
  have key (σ : ℝ) (hσ : σ = 1 ∨ σ = -1) :=
    (norm_seaValue_le _ (onAxis (-σ * (shell_length a / 2)))).trans (h.near hσ)
  --> key : ∀ (σ : ℝ), σ = 1 ∨ σ = -1 → ‖seaValue (hole a σ - holeTab a 0 σ) (onAxis (-σ * (shell_length a / 2)))‖ ≤ sea_hole_error a
  have green_eq (u x y) : ⟪freeHole x, seaInverse 1 u (freeHole y)⟫ = green u x y := by
    simp [green, freeHole, smul_pairing, pairing_fermiVec, mul_comm]
  simp only [seaValue, inner_sub_right, hole, green_eq, holeTab, inner_add_right,
    inner_smul_right] at key
  --> key : ∀ (σ : ℝ), σ = 1 ∨ σ = -1 → ‖green (shellKick 0 a) … (onAxis (σ * (shell_length a / 2))) - (⟪freeHole (onAxis (-σ * (shell_length a / 2))), tableVec (sea_hole_table a 0)⟫ + ↑σ * I * ⟪freeHole (onAxis (-σ * (shell_length a / 2))), tableVec (sea_hole_table a (0 + 1))⟫)‖ ≤ sea_hole_error a
  have both := norm_add_le_of_le (key 1 (.inl rfl)) (key (-1) (.inr rfl))
  rw [green_comm h.inverse.1] at both
  simp (disch := simp [h.kind]) only [h.value_end] at both
  refine le_of_mul_le_mul_left (le_of_eq_of_le ?_ (both.trans (two_mul _).ge)) two_pos
  rw [← norm_smul_of_nonneg zero_le_two]
  congr 1
  simp [ownEntry, shellKick, upright, neg_div, sea_entry]
  grind [Complex.I_sq]

theorem hasValues_local {v : Orbital} {f : Space → ℂ} (hv : HasValues v f) (σ : ℝ) :
    HasValues (localOp v (holeTab a tabHoleA σ)) fun z => (tableFun (sea_hole_table a tabHoleA) z +
      σ * I * tableFun (sea_hole_table a tabHoleB) z) * f z := by
  rw [localOp_apply]
  --> ⊢ HasValues ((mulOp (seaValue (holeTab a 0 σ))) v) …
  exact (hv.mul (memLp_seaValue _)).congr fun z => by
    --> z : Space  ⊢ seaValue (holeTab a 0 σ) z * f z = …
    rw [HasValues.seaValue_eq (h.proj.symm ▸ hasValues_holeTab a σ)]

/-- The distance of a table from the product of the two holes, or from their densities. -/
theorem misfit (lens : LensChecks) (hL : sea_hole_levels a ≤ sea_most_levels)
    (ht : sea_is_field t = 1) {v : Orbital} (flip : ℕ)
    (hv :
      letI A := tableFun (sea_hole_table a tabHoleA); letI B := tableFun (sea_hole_table a tabHoleB)
      HasValues v fun z => A z * conj^[flip] (A z + B z) + B z * conj^[flip] (B z - A z)) :
    ‖v - tableVec t‖ = sea_hole_misfit a t flip := by
  unfold sea_hole_misfit
  extract_lets L own bracket column ordered
  --> L : ℕ;  own bracket : ℕ → ℕ → ℕ → ℝ;  column : ℕ → ℕ → ℕ → ℕ → ℝ;  ordered : ℕ → ℕ → ℕ → ℝ
  --> wave✝ : ℕ → ℝ  ⊢ ‖v - tableVec t‖ = √(sea_norm t ^ 2 + ∑ l ∈ range (2 * L), wave✝ l)
  have is (e f : Fin 2) := (h.low e e.2).hasValues_product (h.low f f.2) lens hL flip
  have whole : v = ∑ n ∈ range L, ∑ o ∈ range L, pairVec n o (ordered n o) := by
    rw [hv.unique (((is 0 1).add (is 0 0)).add ((is 1 1).sub (is 1 0))) fun z => by simp; /-> z : Space  ⊢ (long) -/ ring]
    simp only [ordered, bracket, sum_range_succ _ 1, sum_range_one, pow_zero, pow_one, one_mul,
      neg_one_mul, pairVec, mul_add, mul_neg, sum_add_distrib, sum_neg_distrib, Complex.ofReal_add,
      Complex.ofReal_neg, add_smul, neg_smul, sub_eq_add_neg]
    rfl
  rw [← sqrt_sq (norm_nonneg _), whole, lens.sum_pairVec hL, norm_lowField_sub_sq ht]

end HasHoles

/-- **The holes of a shell**, their product, and that times the kick. -/
theorem KickChecks.hasHoles (h : KickChecks) (ha : a < shell_count) (holds : sea_holes_hold a = 1) :
    HasHoles a ∧ sea_is_field (sea_hole_table a tabHoleProduct) = 1 ∧
    sea_is_field (sea_hole_table a tabKickedProduct) = 1 ∧
    Near (sea_hole_table a tabHoleProduct) (localOp (hole a 1) (hole a (-1))) ∧
    Near (sea_hole_table a tabKickedProduct)
      (mulOp (shellKick 0 a) (localOp (hole a 1) (hole a (-1)))) := by
  obtain ⟨k, shell, phase, pos, hL, all, t₄, t₅, le, -⟩ := holds_iff.1 holds
  --> k : 2 ≤ sea_field ((fun role => sea_hole_table a role) 2)
  --> shell : sea_field_shell (sea_field ((fun role => sea_hole_table a role) 2)) = a
  --> phase : sea_field_phase (sea_field ((fun role => sea_hole_table a role) 2)) = 0
  --> pos : 0 < shell_length a;  hL : sea_hole_levels a ≤ sea_most_levels
  --> t₄ : sea_is_field ((fun role => sea_hole_table a role) 4) = 1
  --> t₅ : sea_is_product ((fun role => sea_hole_table a role) 5) (sea_field ((fun role => sea_hole_table a role) 2)) 1 ((fun role => sea_hole_table a role) 4) 0 = 1
  --> le : sea_hole_slip a + sea_hole_misfit a ((fun role => sea_hole_table a role) 4) 0 ≤ sea_error ((fun role => sea_hole_table a role) 4)
  have e := field_eq_kick k
  --> e : dataField (sea_field ((fun role => sea_hole_table a role) 2)) = fun x => shellKick (sea_field_phase (sea_field ((fun role => sea_hole_table a role) 2))) (sea_field_shell (sea_field ((fun role => sea_hole_table a role) 2))) x - 1
  rw [shell, phase] at e
  --> e : dataField (sea_field ((fun role => sea_hole_table a role) 2)) = fun x => shellKick 0 a x - 1
  have has : HasHoles a := by
    refine ⟨pos, by simpa using (h.tabled (p := 2 * a) (by simpa [sea_kicks])).weak, ?_, ?_⟩ <;>
      intro i hi <;> obtain ⟨lt, order, first, one, terms, product⟩ := all i hi
    --> i : ℕ;  hi : i < 2;  lt : (fun role => sea_hole_table a role) i < sea_tables
    --> order : sea_order ((fun role => sea_hole_table a role) i) = 0
    --> first : sea_first_panel ((fun role => sea_hole_table a role) i) = 0
    --> one : sea_sheets ((fun role => sea_hole_table a role) i) ≤ 1
    --> terms : ∀ l < sea_degrees ((fun role => sea_hole_table a role) i), sea_terms ((fun role => sea_hole_table a role) i) 0 l ≤ (sea_hole_levels a + 1 - l) / 2
    --> product : sea_is_product ((fun role => sea_hole_table a role) (i + 2)) (sea_field ((fun role => sea_hole_table a role) 2)) 1 ((fun role => sea_hole_table a role) i) 0 = 1
    --> ⊢ IsLow (sea_hole_levels a) (sea_hole_table a i)
    exacts [⟨order, first, one, terms⟩, by
      --> ⊢ Alike (sea_hole_table a (i + 2)) (sea_hole_table a i) ∧ Near (sea_hole_table a (i + 2)) ((mulOp (shellKick 0 a)) (tableVec (sea_hole_table a i)))
      simpa using h.near_kick (isKick_shellKick 0 a) e product (h.near_self lt)]
  -- The product of the holes is close to that of their tables, whose distance from table 4 we know
  -- exactly.
  have near : Near (sea_hole_table a tabHoleProduct) (localOp (hole a 1) (hole a (-1))) := by
    refine (norm_sub_le_norm_sub_add_norm_sub ..).trans
      ((add_le_add (has.slip (.inr rfl) (has.near (.inl rfl)) (by simp [has.norm_holeTab]))
        (has.misfit h.lens hL t₄ 0
          ((has.hasValues_local (hasValues_holeTab ..) _).congr fun z => ?_)).le).trans le)
    --> z : Space
    --> ⊢ (tableFun (sea_hole_table a 0) z + ↑(-1) * I * tableFun (sea_hole_table a 1) z) * (tableFun (sea_hole_table a 0) z + ↑1 * I * tableFun (sea_hole_table a 1) z) = tableFun (sea_hole_table a 0) z * (⇑(starRingEnd ℂ))^[0] (tableFun (sea_hole_table a 0) z + tableFun (sea_hole_table a 1) z) + tableFun (sea_hole_table a 1) z * (⇑(starRingEnd ℂ))^[0] (tableFun (sea_hole_table a 1) z - tableFun (sea_hole_table a 0) z)
    simp; /-> ⊢ (tableFun (sea_hole_table a 0) z + -(I * tableFun (sea_hole_table a 1) z)) * (tableFun (sea_hole_table a 0) z + I * tableFun (sea_hole_table a 1) z) = tableFun (sea_hole_table a 0) z * … + tableFun (sea_hole_table a 1) z * … -/ grind [Complex.I_sq]
  obtain ⟨alike, kicked⟩ := h.near_kick (isKick_shellKick 0 a) e t₅ near
  --> alike : Alike ((fun role => sea_hole_table a role) 5) ((fun role => sea_hole_table a role) 4)
  --> kicked : Near ((fun role => sea_hole_table a role) 5) ((mulOp (shellKick 0 a)) ((localOp (hole a 1)) (hole a (-1))) + ↑0 • kickVec (shellKick 0 a))
  exact ⟨has, t₄, by rwa [sea_is_field, alike.1, alike.2], near, by simpa using kicked⟩

/-- **The densities of the two holes.** -/
theorem KickChecks.near_densities (h : KickChecks) (ha : a < shell_count)
    (holds : sea_holes_hold a = 1) :
    sea_is_field (sea_hole_table a tabHoleDensities) = 1 ∧
    Near (sea_hole_table a tabHoleDensities) (densities (hole a 1) (hole a (-1))) := by
  obtain ⟨-, -, -, -, hL, -, -, -, -, t₆, le⟩ := holds_iff.1 holds
  --> hL : sea_hole_levels a ≤ sea_most_levels
  --> t₆ : sea_is_field ((fun role => sea_hole_table a role) 6) = 1
  --> le : 1.42 * sea_hole_slip a + sea_hole_misfit a ((fun role => sea_hole_table a role) 6) 1 ≤ sea_error ((fun role => sea_hole_table a role) 6)
  have has := (h.hasHoles ha holds).1
  --> has : HasHoles a
  have is (σ c) := (has.hasValues_local (hasValues_holeTab a σ).conjugate σ).smul c
  --> is : ∀ (σ : ℝ) (c : ℂ), HasValues (c • (localOp (bar (holeTab a 0 σ))) (holeTab a 0 σ)) fun z => c * ((tableFun (sea_hole_table a 0) z + ↑σ * I * tableFun (sea_hole_table a 1) z) * (starRingEnd ℂ) (tableFun (sea_hole_table a 0) z + ↑σ * I * tableFun (sea_hole_table a 1) z))
  have misfit := has.misfit h.lens hL t₆
    (v := densities (holeTab a tabHoleA 1) (holeTab a tabHoleA (-1))) 1
    (((is ..).add (is ..)).congr fun z => by simp; grind [Complex.I_sq])
  --> misfit : ‖densities (holeTab a 0 1) (holeTab a 0 (-1)) - tableVec ((fun role => sea_hole_table a role) 6)‖ = sea_hole_misfit a ((fun role => sea_hole_table a role) 6) 1
  have slip {σ} (hσ : σ = 1 ∨ σ = -1) :=
    has.slip hσ ((norm_bar_sub ..).trans_le (has.near hσ)) (norm_bar _)
  --> slip : ∀ {σ : ℝ}, σ = 1 ∨ σ = -1 → ‖(localOp (bar (hole a σ))) (hole a σ) - (localOp (bar (holeTab a 0 σ))) (holeTab a 0 σ)‖ ≤ sea_hole_slip a
  have size : ‖(1 + I) / 2‖ ≤ 0.71 ∧ ‖(1 - I) / 2‖ ≤ 0.71 := by
    norm_num [Complex.norm_def, Complex.normSq_apply, sqrt_le_iff, -Complex.norm_div, -norm_div,
      -sqrt_div, -sqrt_div', -one_div]
  refine ⟨t₆, (norm_sub_le_norm_sub_add_norm_sub ..).trans ((add_le_add ?_ misfit.le).trans le)⟩
  --> ⊢ ‖densities (hole a 1) (hole a (-1)) - densities (holeTab a 0 1) (holeTab a 0 (-1))‖ ≤ 1.42 * sea_hole_slip a
  grw [densities, densities, add_sub_add_comm, ← smul_sub, ← smul_sub, norm_add_le, norm_smul,
    norm_smul, size.1, size.2, slip (.inl rfl), slip (.inr rfl)]
  --> ⊢ 0.71 * sea_hole_slip a + 0.71 * sea_hole_slip a ≤ 1.42 * sea_hole_slip a
  linarith

end Jellium.Sharp.Sea

end

end Jellium.Upper.Sharp.Sea.Hole

section Jellium.Upper.Sharp.Sea.Kinetic

/-!
# The kinetic energy of the kick

It is half the mean square of the force `a` on one electron. Each sea gives `⟨a, S a⟩`. The
electron's own sea lacks the orbital `e` at its place, which adds `⟨a e, (2 P - 1) a e⟩`.

Here `S` is the free structure factor, and `a = ∂J / ∂z`. Both terms are inner products of tables.
The main statement is `ForceChecks.kickedKinetic_le`.
-/

open MeasureTheory Real Finset Numerics Jellium.Math Jellium.Kick Jellium.Dipoles
open Complex (I)
open Jellium.Growth (ν ν_pos ν_eq)
open scoped Shortcuts ComplexConjugate ComplexInnerProductSpace

noncomputable section

namespace Jellium.Sharp.Sea

/-- The first tables are those of the two forces, of the free hole, and of their product. -/
structure ForceChecks : Prop where
  forces : ∀ s < 2,
    sea_field_phase s = s ∧ sea_is_product (s + 1) s 1 0 1 = 1 ∧ sea_is_field (s + 1) = 1
  product : sea_is_product 4 0 1 3 0 = 1
  order : sea_order 3 = 0
  panel : sea_first_panel 3 = 0
  coeff : sea_coeff 3 0 0 0 = 1
  norm : sea_norm 3 = 1

/-- The force of phase `e` along the axis. -/
def force (e : ℕ) (z : Space) : ℂ := axisDeriv (dataPhase e) 2 z

variable {e : ℕ} {σ τ : Bool} {f : Space → ℂ}

theorem axisDeriv_dataPhase (k : Fin 3) (z : Space) :
    axisDeriv (dataPhase e) k z = 2 * z k * phase_value 1 e (‖z‖ ^ 2) := by
  have h := (hasDerivAt_phaseOfSq 0 e (‖z‖ ^ 2 : ℝ)).real_of_complex
  --> h : HasDerivAt (fun x => (phaseOfSq 0 e ↑x).re) (phaseOfSq (0 + 1) e ↑(‖z‖ ^ 2)).re (‖z‖ ^ 2)
  simp only [← phase_value_eq, Complex.ofReal_re] at h
  --> h : HasDerivAt (fun x => phase_value 0 e x) (phase_value (0 + 1) e (‖z‖ ^ 2)) (‖z‖ ^ 2)
  rw [axisDeriv, HasFDerivAt.fderiv (f := dataPhase e)
    (h.comp_hasFDerivAt z (hasStrictFDerivAt_norm_sq z).hasFDerivAt)]
  --> ⊢ (phase_value (0 + 1) e (‖z‖ ^ 2) • 2 • (innerSL ℝ) z) (EuclideanSpace.single k 1) = …
  simp [EuclideanSpace.inner_single_right, mul_comm]

theorem isSchwartz_force (e : ℕ) : IsSchwartz (force e) :=
  (((isSchwartz_phaseOfSq 1 e).temperate_mul
    (Complex.ofRealCLM ∘L EuclideanSpace.proj 2).hasTemperateGrowth).const_mul 2).congr
    fun z => by simp [force, axisDeriv_dataPhase, phase_value_eq, mul_assoc]

theorem field_eq_force (he : e < 2) (h : sea_field_phase e = e) (z : Space) :
    dataField e z = I * force e z := by
  simp [dataField, fieldOf, he, h, force, axisDeriv_dataPhase, phase_value_eq, mul_comm I]

/-- The three axes are alike. -/
theorem forceVariance_axis (k : Fin 3) :
    forceVariance (fun _ => 1) σ τ (axisDeriv (dataPhase e) k) =
      forceVariance (fun _ => 1) σ τ (axisDeriv (dataPhase e) 2) := by
  obtain ⟨U, h⟩ : ∃ U : Space ≃ₗᵢ[ℝ] Space, ∀ z, U z k = z 2 :=
    ⟨.piLpCongrLeft 2 ℝ ℝ (Equiv.swap k 2), by simp⟩
  refine congrArg₂ (· + ·) ?_ ?_ <;> rw [← integral_comp U] <;>
    refine congrArg _ (funext fun y => ?_)
  on_goal 2 => rw [← integral_comp U]
  --> y : Space
  --> ⊢ axisDeriv (dataPhase e) k (U y) ^ 2 * (fermiKernel ((fun x => 1) σ) 0 * fermiKernel ((fun x => 1) τ) 0 - (fun y => if σ = τ then fermiKernel ((fun x => 1) τ) y else 0) (U y) ^ 2) = axisDeriv (dataPhase e) 2 y ^ 2 * (fermiKernel ((fun x => 1) σ) 0 * fermiKernel ((fun x => 1) τ) 0 - (fun y => if σ = τ then fermiKernel ((fun x => 1) τ) y else 0) y ^ 2)
  all_goals simp only [axisDeriv_dataPhase, h, U.norm_map, ← map_sub, fermiKernel_map]

theorem seaValue_mulOp_freeHole (hf : MemLp f ⊤) (x y : Space) :
    seaValue (mulOp f (freeHole y)) x =
      (ν : ℂ)⁻¹ * ∫ z, f z * (fermiKernel 1 (x - z) * fermiKernel 1 (z - y)) := by
  simp [seaValue, freeHole, inner_fermiVec_mulOp, hf, fermiKernel_sub_comm 1 x, ← root_sq]; /-> ⊢ (↑√(fermiKernel 1 0))⁻¹ * ((∫ (z : Space), f z * (↑(fermiKernel 1 (z - x)) * ↑(fermiKernel 1 (z - y)))) * (↑√(fermiKernel 1 0))⁻¹) = (↑√ν ^ 2)⁻¹ * ∫ (z : Space), f z * (↑(fermiKernel 1 (z - x)) * ↑(fermiKernel 1 (z - y))) -/ ring

/-- **The variance of a force**, in terms of orbitals. -/
theorem forceVariance_eq {a : Space → ℝ} (ha : IsSchwartz (a ·)) :
    letI h := mulOp (a ·) (freeHole 0)
    forceVariance (fun _ => 1) σ τ a =
      ν * (⟪orbitalOf (a ·), structureOp (orbitalOf (a ·))⟫ +
        (if σ = τ then 1 else 0) * ⟪h, (2 : ℂ) • 𝐏 h - h⟫) := by
  obtain ⟨top, x⟩ := And.intro (ha.memLp ⊤) (hasValues_orbitalOf (ha.memLp 2))
  --> top : MemLp (fun x => ↑(a x)) ⊤ volume;  x : HasValues (orbitalOf fun x => ↑(a x)) fun x => ↑(a x)
  have free (z) : seaValue (freeHole 0) z = (ν : ℂ)⁻¹ * fermiKernel 1 z := by
    simp [seaValue, freeHole, inner_fermiVec, ← root_sq]; /-> ⊢ (↑√(fermiKernel 1 0))⁻¹ * (↑(fermiKernel 1 z) * (↑√(fermiKernel 1 0))⁻¹) = (↑√ν ^ 2)⁻¹ * ↑(fermiKernel 1 z) -/ ring
  have h := (proj_freeHole 0 ▸ hasValues_seaValue (freeHole 0)).mul top
  -- Each of the two integrals is the inner product of `a` with some orbital.
  --> h : HasValues ((mulOp fun x => ↑(a x)) (freeHole 0)) fun z => ↑(a z) * seaValue (freeHole 0) z
  have key {v w g k} (hv : HasValues v g) (hw : HasValues w k) :
      ν * ⟪orbitalOf (a ·), v⟫ + ν * ⟪mulOp (a ·) (freeHole 0), w⟫ =
        ∫ y, ν * (a y * (ν * g y + fermiKernel 1 y * k y)) := by
    simp only [x.inner hv, h.inner hw, ← mul_add]
    --> ⊢ ↑ν * (↑ν * ((∫ (z : Space), (starRingEnd ℂ) ↑(a z) * g z) + ∫ (z : Space), (starRingEnd ℂ) (↑(a z) * seaValue (freeHole 0) z) * k z)) = …
    rw [← integral_add (by exact x.memLp.star.integrable_mul hv.memLp)
        (by exact h.memLp.star.integrable_mul hw.memLp),
      ← integral_const_mul, ← integral_const_mul]
    --> ⊢ ∫ (a_1 : Space), ↑ν * (↑ν * ((starRingEnd ℂ) ↑(a a_1) * g a_1 + (starRingEnd ℂ) (↑(a a_1) * seaValue (freeHole 0) a_1) * k a_1)) = …
    congr! 2
    --> x✝ : Space
    --> ⊢ ↑ν * (↑ν * ((starRingEnd ℂ) ↑(a x✝) * g x✝ + (starRingEnd ℂ) (↑(a x✝) * seaValue (freeHole 0) x✝) * k x✝)) = ↑ν * (↑(a x✝) * (↑ν * g x✝ + ↑(fermiKernel 1 x✝) * k x✝))
    simp [free]
    --> ⊢ ↑ν * (↑(a x✝) * g x✝ + ↑(a x✝) * ((↑ν)⁻¹ * ↑(fermiKernel 1 x✝)) * k x✝) = ↑(a x✝) * … ∨ ν = 0
    grind [Complex.ofReal_ne_zero.2 ν_pos.ne']
  let c : ℂ := if σ = τ then 1 else 0
  refine .trans ?_ (congr($(key x (h.smul (-c))) +
    $(key ((hasValues_diagonal_proj ((isHS_localOp (orbitalOf (a ·))).mul_left _)).smul (-1))
      ((hasValues_seaValue (mulOp (a ·) (freeHole 0))).smul (2 * c)))).symm.trans ?_)
  swap
  · simp only [← diagonal_excite, excite_apply, one_sub_mul, map_sub, diagonal_localOp,
      inner_sub_right, inner_smul_right]
    ring
  -- It remains to compare the integrands, for equal and for opposite spins.
  --> ⊢ ↑(forceVariance (fun x => 1) σ τ a) = (∫ (y : Space), ↑ν * (↑(a y) * (↑ν * ↑(a y) + ↑(fermiKernel 1 y) * (-c * (↑(a y) * seaValue (freeHole 0) y))))) + ∫ (y : Space), ↑ν * (↑(a y) * (↑ν * (-1 * seaValue ((localOp (orbitalOf fun x => ↑(a x))) (freeHole y)) y) + ↑(fermiKernel 1 y) * (2 * c * seaValue … y)))
  have int (x y) :=
    (((memLp_fermiKernel 1 x).integrable_mul (memLp_fermiKernel 1 y)).mul_of_top_right top)
  --> int : ∀ (x y : Space), Integrable ((fun x => ↑(a x)) * ((fun x_1 => ↑(fermiKernel 1 (x_1 - x))) * fun x => ↑(fermiKernel 1 (x - y)))) volume
  simp only [Pi.mul_def] at int
  --> int : ∀ (x y : Space), Integrable (fun i => ↑(a i) * (↑(fermiKernel 1 (i - x)) * ↑(fermiKernel 1 (i - y)))) volume
  have : (ν : ℂ) ≠ 0 := mod_cast ν_pos.ne'
  push_cast [forceVariance, ← integral_complex_ofReal, x.localOp_eq top, mul_apply_eq_comp,
    proj_freeHole, seaValue_mulOp_freeHole top, free]
  congr! 3 with y y
  --> y : Space
  --> ⊢ ↑(a y) ^ 2 * (↑(fermiKernel 1 0) * ↑(fermiKernel 1 0) - ↑(if σ = τ then fermiKernel 1 y else 0) ^ 2) = ↑ν * (↑(a y) * (↑ν * ↑(a y) + ↑(fermiKernel 1 y) * (-c * (↑(a y) * ((↑ν)⁻¹ * ↑(fermiKernel 1 y))))))
  · by_cases e : σ = τ <;> simp [c, e] <;> grind
  --> y : Space  ⊢ (long)
  simp only [← integral_const_mul, fermiKernel_sub_comm 1 y]
  rw [← integral_add ((((int y y).const_mul _).const_mul _).const_mul _)
      ((((int y 0).const_mul _).const_mul _).const_mul _),
    ← integral_const_mul, ← integral_const_mul]
  congr! 2
  --> ⊢ ↑(a y) * (↑(a x✝) * (↑(fermiKernel 1 (x✝ - y)) * (2 * ↑(if σ = τ then fermiKernel 1 y else 0) * ↑(if σ = τ then fermiKernel 1 x✝ else 0) - ↑(fermiKernel 1 0) * ↑(fermiKernel 1 (x✝ - y))))) = ↑ν * (↑(a y) * (↑ν * (-1 * ((↑ν)⁻¹ * (↑(a x✝) * (↑(fermiKernel 1 (x✝ - y)) * ↑(fermiKernel 1 (x✝ - y)))))) + ↑(fermiKernel 1 y) * (2 * c * ((↑ν)⁻¹ * (↑(a x✝) * (↑(fermiKernel 1 (x✝ - y)) * ↑(fermiKernel 1 (x✝ - 0))))))))
  by_cases e : σ = τ <;> simp [c, e] <;> grind

theorem inner_reflection (v : Orbital) :
    ⟪v, (2 : ℂ) • 𝐏 v - v⟫ = (2 * ‖𝐏 v‖ ^ 2 - ‖v‖ ^ 2 : ℝ) := by
  nth_rw 1 [inner_sub_right, inner_smul_right, ← fermiProj_fermiProj, ← star_fermiProj,
    inner_star_apply]
  --> ⊢ 2 * ⟪𝐏 v, 𝐏 v⟫ - ⟪v, v⟫ = ↑(2 * ‖𝐏 v‖ ^ 2 - ‖v‖ ^ 2)
  simp

theorem norm_reflection (v : Orbital) : ‖(2 : ℂ) • 𝐏 v - v‖ = ‖v‖ := by
  rw [two_smul, ← two_smul ℕ, fermiProj, ← Submodule.reflection_apply, LinearIsometryEquiv.norm_map]

namespace ForceChecks

variable (h : ForceChecks) (products : ProductChecks)
include h products

/-- The checker's bound on `⟨a, S a⟩`, for the force of phase `e`. -/
theorem sea_le (he : e < 2) :
    ⟪orbitalOf (force e), structureOp (orbitalOf (force e))⟫.re ≤
      sea_form 1 0 (e + 1) (e + 1) + sea_form_error (e + 1) (e + 1) := by
  obtain ⟨phase, product, field⟩ := h.forces e he
  --> phase : sea_field_phase e = e;  product : sea_is_product (e + 1) e 1 0 1 = 1
  --> field : sea_is_field (e + 1) = 1
  have near := products.near_of_empty product
    (((hasValues_orbitalOf ((isSchwartz_force e).memLp 2)).smul I).congr
      (by simp [field_eq_force he phase]))
  --> near : Near (e + 1) (I • orbitalOf (force e))
  simpa using (re_bounds (near.form near field field 1 0)).2

/-- The checker's bound on the term of the missing orbital. Table 4 is `e + i a e`, whose cross
terms are imaginary and cancel. -/
theorem hole_le :
    letI v := mulOp (force 0) (freeHole 0)
    ⟪v, (2 : ℂ) • 𝐏 v - v⟫.re ≤
      2 * sea_sheet_square 4 0 - sea_norm 4 ^ 2 - 1 + sea_form_error 4 4 := by
  obtain ⟨fields, product, order, first, coeff, unit⟩ := h
  --> fields : ∀ s < 2, sea_field_phase s = s ∧ sea_is_product (s + 1) s 1 0 1 = 1 ∧ sea_is_field (s + 1) = 1
  --> product : sea_is_product 4 0 1 3 0 = 1;  order : sea_order 3 = 0;  first : sea_first_panel 3 = 0
  --> coeff : sea_coeff 3 0 0 0 = 1;  unit : sea_norm 3 = 1
  obtain ⟨lt, -, -, sine, -, shift⟩ := holds_iff.1 product
  --> lt : 4 < sea_tables;  sine : sea_sine 4 = 1;  shift : sea_shift 4 = 0
  have free : freeHole 0 = tableVec 3 :=
    (inner_eq_one_iff_of_norm_eq_one (𝕜 := ℂ) (norm_freeHole 0) ((norm_tableVec 3).trans unit)).1
      (by simpa [freeHole_zero, sea_panel, first, order, coeff] using @inner_basis_tableVec 3 0 0 0)
  have top := (isSchwartz_force 0).memLp ⊤
  --> top : MemLp (force 0) ⊤ volume
  obtain ⟨alike, near⟩ :=
    products.norm_sub_le product ((((hasValues_tableVec 3).mul top).smul I).congr
      (by simp [change, sine, shift, field_eq_force two_pos (fields 0 two_pos).1, mul_assoc]))
  --> alike : Alike 4 3
  --> near : ‖tableVec 3 + I • (mulOp (force 0)) (tableVec 3) - tableVec 4‖ ≤ sea_error 4 - sea_error 3
  replace near : Near 4 _ := near.trans (sub_le_self _ (products.tables.2.2.2 3 (by omega)))
  -- The reflection `2 P - 1` doesn't magnify the error of the table.
  --> near : Near 4 (tableVec 3 + I • (mulOp (force 0)) (tableVec 3))
  have turned := (norm_reflection _).trans_le near
  --> turned : ‖2 • 𝐏 (tableVec 3 + I • (mulOp (force 0)) (tableVec 3) - tableVec 4) - (tableVec 3 + I • (mulOp (force 0)) (tableVec 3) - tableVec 4)‖ ≤ sea_error 4
  rw [map_sub, smul_sub, sub_sub_sub_comm] at turned
  --> turned : ‖2 • 𝐏 (tableVec 3 + I • (mulOp (force 0)) (tableVec 3)) - (tableVec 3 + I • (mulOp (force 0)) (tableVec 3)) - (2 • 𝐏 (tableVec 4) - tableVec 4)‖ ≤ sea_error 4
  have key := norm_inner_sub_le near turned (norm_tableVec 4).le
    ((norm_reflection _).trans_le near.norm_le)
  --> key : ‖⟪tableVec 3 + I • (mulOp (force 0)) (tableVec 3), 2 • 𝐏 (tableVec 3 + I • (mulOp (force 0)) (tableVec 3)) - (tableVec 3 + I • (mulOp (force 0)) (tableVec 3))⟫ - ⟪tableVec 4, 2 • 𝐏 (tableVec 4) - tableVec 4⟫‖ ≤ sea_error 4 * sea_bound 4 + sea_norm 4 * sea_error 4
  have real : ⟪freeHole 0, mulOp (force 0) (freeHole 0)⟫.im = 0 := by
    rw [← Complex.conj_eq_iff_im, inner_conj_symm, ← inner_star_apply, star_mulOp top]
    --> ⊢ ⟪freeHole 0, (mulOp fun x => (starRingEnd ℂ) (force 0 x)) (freeHole 0)⟫ = …
    simp only [force, Complex.conj_ofReal]
    --> ⊢ ⟪freeHole 0, (mulOp fun x => ↑(axisDeriv (dataPhase 0) 2 x)) (freeHole 0)⟫ = …
    rfl
  have inside (v) : ⟪freeHole 0, 𝐏 v⟫ = ⟪freeHole 0, v⟫ := congrFun (seaValue_proj v) 0
  simp only [inner_reflection] at key ⊢
  --> key : ‖↑(2 * ‖…‖ ^ 2 - ‖tableVec 3 + I • (mulOp (force 0)) (tableVec 3)‖ ^ 2) - ↑(2 * ‖𝐏 (tableVec 4)‖ ^ 2 - ‖tableVec 4‖ ^ 2)‖ ≤ …
  --> ⊢ (↑(2 * ‖𝐏 ((mulOp (force 0)) (freeHole 0))‖ ^ 2 - ‖(mulOp (force 0)) (freeHole 0)‖ ^ 2)).re ≤ …
  replace key := (re_bounds key).2
  --> key : (↑…).re ≤ 2 * ‖𝐏 (tableVec 4)‖ ^ 2 - ‖tableVec 4‖ ^ 2 + (sea_error 4 * sea_bound 4 + sea_norm 4 * sea_error 4)
  simp only [Complex.ofReal_re, ← free, map_add, norm_add_sq (𝕜 := ℂ), proj_freeHole, inside,
    inner_smul_right] at key ⊢
  --> key : 2 * (‖freeHole 0‖ ^ 2 + 2 * RCLike.re (I * ⟪freeHole 0, (mulOp (force 0)) (freeHole 0)⟫) + ‖𝐏 (I • (mulOp (force 0)) (freeHole 0))‖ ^ 2) - (‖freeHole 0‖ ^ 2 + 2 * RCLike.re (I * ⟪freeHole 0, (mulOp (force 0)) (freeHole 0)⟫) + ‖I • (mulOp (force 0)) (freeHole 0)‖ ^ 2) ≤ …
  --> ⊢ 2 * ‖𝐏 ((mulOp (force 0)) (freeHole 0))‖ ^ 2 - ‖(mulOp (force 0)) (freeHole 0)‖ ^ 2 ≤ 2 * sea_sheet_square 4 0 - sea_norm 4 ^ 2 - 1 + sea_form_error 4 4
  simp [norm_smul, real, norm_freeHole, proj_tableVec (alike.2.trans first), norm_sheet_sq,
    norm_tableVec] at key
  --> key : 2 * (1 + ‖𝐏 ((mulOp (force 0)) (freeHole 0))‖ ^ 2) ≤ 2 * sea_sheet_square 4 0 - sea_norm 4 ^ 2 + … + (1 + ‖(mulOp (force 0)) (freeHole 0)‖ ^ 2)
  rw [sea_form_error]; /-> ⊢ … ≤ … + (sea_error 4 * sea_bound 4 + sea_norm 4 * sea_error 4) -/ linarith

/-- **The kinetic energy of the kick.** -/
theorem kickedKinetic_le :
    3 * π ^ 2 * kickedKinetic (fun _ => 1) (bySpins dataPhase) ≤ sea_kinetic := by
  have key (σ τ e) := congrArg Complex.re (forceVariance_eq (σ := σ) (τ := τ) (isSchwartz_force e))
  simp only [Complex.ofReal_re, Complex.re_ofReal_mul, ← force.eq_1] at key
  --> key : ∀ (σ τ : Bool) (e : ℕ), forceVariance (fun x => 1) σ τ (axisDeriv (dataPhase e) 2) = ν * (⟪orbitalOf fun x => force e x, structureOp (orbitalOf fun x => force e x)⟫ + (if σ = τ then 1 else 0) * ⟪(mulOp fun x => force e x) (freeHole 0), 2 • 𝐏 ((mulOp fun x => force e x) (freeHole 0)) - (mulOp fun x => force e x) (freeHole 0)⟫).re
  simp only [kickedKinetic, bySpins, sea_kinetic, sum_range_succ, sum_range_zero]
  --> ⊢ 3 * π ^ 2 * ((∑ k, ∑ σ, ∑ τ, forceVariance (fun x => 1) σ τ (axisDeriv (dataPhase (if σ = τ then 0 else 1)) k)) / 2) ≤ 1.5 * (0 + (sea_form 1 0 (0 + 1) (0 + 1) + sea_form_error (0 + 1) (0 + 1)) + (sea_form 1 0 (1 + 1) (1 + 1) + sea_form_error (1 + 1) (1 + 1)) + (2 * sea_sheet_square 4 0 - sea_norm 4 ^ 2 - 1 + sea_form_error 4 4))
  grw [← h.sea_le products two_pos, ← h.sea_le products one_lt_two, ← h.hole_le products]
  --> ⊢ … ≤ 1.5 * (0 + ⟪orbitalOf (force 0), structureOp (orbitalOf (force 0))⟫.re + ⟪orbitalOf (force 1), structureOp (orbitalOf (force 1))⟫.re + ⟪(mulOp (force 0)) (freeHole 0), 2 • 𝐏 ((mulOp (force 0)) (freeHole 0)) - (mulOp (force 0)) (freeHole 0)⟫.re)
  simp only [Fin.sum_univ_three, forceVariance_axis 0, forceVariance_axis 1, key, ν_eq]
  exact le_of_eq (by simp; field)

end ForceChecks

end Jellium.Sharp.Sea

end

end Jellium.Upper.Sharp.Sea.Kinetic

section Jellium.Upper.Sharp.Sea.Dipole

/-!
# All that we know about one dipole

We collect the results for the upright dipole of each shell, and fix the signs of its determinants
by walking out from the dipole of length 0.

Other folders mostly use `SeaChecks.shell`, `SeaChecks.isMild` and `SeaChecks.near_coherence`.
-/

open Real Finset Numerics Jellium.Math Jellium.Kick Jellium.Dipoles
open scoped Shortcuts

noncomputable section

namespace Jellium.Sharp.Sea

/-- All that the checker confirms about single dipoles. -/
structure SeaChecks : Prop extends KickChecks where
  forces : ForceChecks
  holes : ∀ a < shell_count, sea_holes_hold a = 1
  /-- The kicks of neighbouring shells are so close that their determinants have the same sign. -/
  steps : ∀ p < sea_kicks, sea_kick_step p ^ 2 + sea_peak p < 1

theorem sea_det_pos (p i : ℕ) : 0 < sea_det p i := exp_pos _

namespace SeaChecks

variable (h : SeaChecks) {a s p : ℕ}
include h

/-- Every determinant is positive, since it has the sign of the one for the shell before. -/
theorem exists_log (hp : p < sea_kicks) : ∃ x, seaDet 1 (shellKick (p % 2) (p / 2)) = exp x := by
  induction p using Nat.strong_induction_on with | _ p ih
  --> ih : ∀ m < p, m < sea_kicks → ∃ x, seaDet 1 (shellKick (m % 2) (m / 2)) = ↑(rexp x)
  obtain ⟨v, odd, near, field, x, e⟩ : ∃ v,
      letI t := if p < 2 then 0 else sea_kick_table (p - 2) tabWholeKick
      IsOdd v ∧ Near t (kickVec v) ∧ sea_is_field t = 1 ∧ ∃ x, seaDet 1 v = exp x := by
    split
    --> h✝ : p < 2  ⊢ ∃ v, IsOdd v ∧ Near 0 (kickVec v) ∧ sea_is_field 0 = 1 ∧ ∃ x, seaDet 1 v = ↑(rexp x)
    · exact ⟨_, ⟨isKick_one, by simp⟩,
        by simp [Near, (hasValues_kickVec isKick_one).unique .zero, h.tableVec_zero, h.tables],
        h.tables.2.1, 0, by simp [seaDet_one]⟩
    --> h✝ : ¬p < 2
    --> ⊢ ∃ v, IsOdd v ∧ Near (sea_kick_table (p - 2) 11) (kickVec v) ∧ sea_is_field (sea_kick_table (p - 2) 11) = 1 ∧ ∃ x, seaDet 1 v = ↑(rexp x)
    have last := h.tabled (p := p - 2) (by omega)
    --> last : Tabled (p - 2) (partKick (p - 2) 0) (partKick (p - 2) 1) (shellKick ((p - 2) % 2) ((p - 2) / 2))
    exact ⟨_, last.whole, last.near, last.fields tabWholeKick, ih _ (by omega) (by omega)⟩
  have own := h.tabled hp
  --> own : Tabled p (partKick p 0) (partKick p 1) (shellKick (p % 2) (p / 2))
  have step : ‖kickVec (shellKick (p % 2) (p / 2)) - kickVec v‖ ≤ sea_kick_step p :=
    le_of_eq_of_le (congrArg _ (by abel)) (norm_sub_le_of_le
      (norm_add_le_of_le
        (le_sqrt_of_sq_le (alike_fields (own.fields tabWholeKick) field).norm_sub_sq.le)
        own.near) near)
  obtain ⟨y, e'⟩ := exists_seaDet_eq own.weak.1 own.whole odd (by
    --> ⊢ ‖seaInverse 1 (shellKick (p % 2) (p / 2))‖ * ‖kickVec (shellKick (p % 2) (p / 2)) - kickVec v‖ < 1
    grw [own.weak.2, step, inv_mul_lt_one₀ (by simpa using own.peak_lt)]
    --> ⊢ sea_kick_step p < √(1 - sea_peak p)
    exact lt_sqrt_of_sq_lt (by linarith [h.steps p hp]))
  --> y : ℝ;  e' : seaDet 1 v = seaDet 1 (shellKick (p % 2) (p / 2)) * ↑(rexp y)
  exact ⟨x - y, by rw [exp_sub, Complex.ofReal_div, ← e, e']; /-> ⊢ seaDet 1 (shellKick (p % 2) (p / 2)) = seaDet 1 (shellKick (p % 2) (p / 2)) * ↑(rexp y) / ↑(rexp y) -/ simp⟩

variable (ha : a < shell_count)
include ha

/-- **The kick that shell `a` gives to sea `s`.** -/
theorem shell (s : ℕ) (hs : s < 2 := by omega) :
    letI p := 2 * a + s
    Tabled p (partKick p 0) (partKick p 1) (shellKick s a) ∧
    ∃ D ∈ Set.Icc (sea_det p 0) (sea_det p 1), seaDet 1 (shellKick s a) = D := by
  have hp : 2 * a + s < sea_kicks := by unfold sea_kicks; /-> ⊢ 2 * a + s < 2 * shell_count -/ omega
  obtain ⟨own, x, e⟩ := And.intro (h.tabled hp) (h.exists_log hp)
  --> own : Tabled (2 * a + s) (partKick (2 * a + s) 0) (partKick (2 * a + s) 1) (shellKick ((2 * a + s) % 2) ((2 * a + s) / 2))
  --> x : ℝ;  e : seaDet 1 (shellKick ((2 * a + s) % 2) ((2 * a + s) / 2)) = ↑(rexp x)
  rw [show (2 * a + s) % 2 = s by omega, show (2 * a + s) / 2 = a by omega] at own e
  --> own : Tabled (2 * a + s) (partKick (2 * a + s) 0) (partKick (2 * a + s) 1) (shellKick s a)
  --> e : seaDet 1 (shellKick s a) = ↑(rexp x)
  exact ⟨own, _, own.norm_seaDet, by simp [e]⟩

/-- Every shell is mild, so the terms with shared pairs apply to it. -/
theorem isMild : IsMild dataPhase (upright (shell_length a)) := fun s hs =>
  have own := (h.shell ha s).1
  le_of_sq_le_sq ((norm_defect.ge.trans own.defects.2.peak).trans (by linarith [own.peak_le]))
    (by norm_num)

/-- The product of the two determinants. -/
theorem survival :
    letI D := seaDet 1 (shellKick 0 a) * seaDet 1 (shellKick 1 a)
    ‖D - sea_survival a‖ ≤ sea_survival_error a ∧ ‖D‖ ≤ sea_dets a 1 := by
  obtain ⟨⟨x, hx, ex⟩, y, hy, ey⟩ := And.intro (h.shell ha 0).2 (h.shell ha 1).2
  --> x : ℝ;  hx : x ∈ Set.Icc (sea_det (2 * a + 0) 0) (sea_det (2 * a + 0) 1)
  --> ex : seaDet 1 (shellKick 0 a) = ↑x;  y : ℝ
  --> hy : y ∈ Set.Icc (sea_det (2 * a + 1) 0) (sea_det (2 * a + 1) 1);  ey : seaDet 1 (shellKick 1 a) = ↑y
  obtain ⟨px, py⟩ := And.intro ((sea_det_pos ..).le.trans hx.1) ((sea_det_pos ..).le.trans hy.1)
  --> px : 0 ≤ x;  py : 0 ≤ y
  have lo : sea_dets a 0 ≤ x * y := mul_le_mul hx.1 hy.1 (sea_det_pos ..).le px
  have hi : x * y ≤ sea_dets a 1 := mul_le_mul hx.2 hy.2 py (sea_det_pos ..).le
  rw [ex, ey]; norm_cast
  --> ⊢ ‖x * y - sea_survival a‖ ≤ sea_survival_error a ∧ ‖x * y‖ ≤ sea_dets a 1
  simp only [norm_eq_abs, abs_le, sea_survival, sea_survival_error]
  --> ⊢ (-((sea_dets a 1 - sea_dets a 0) / 2) ≤ x * y - (sea_dets a 1 + sea_dets a 0) / 2 ∧ x * y - (sea_dets a 1 + sea_dets a 0) / 2 ≤ (sea_dets a 1 - sea_dets a 0) / 2) ∧ -sea_dets a 1 ≤ x * y ∧ x * y ≤ sea_dets a 1
  and_intros <;> linarith [mul_nonneg px py]

/-- **The one-body density matrix.** -/
theorem near_coherence :
    ‖coherence dataPhase (upright (shell_length a)) - sea_coherence a‖ ≤ sea_coherence_error a := by
  refine le_of_eq_of_le (congrArg _ ?_)
    (norm_add_le_of_le (norm_mul_le_of_le (h.hasHoles ha (h.holes a ha)).1.entry (h.survival ha).2)
      (norm_mul_le_of_le (Complex.norm_real (sea_entry a)).le (h.survival ha).1))
  --> ⊢ … = (ownEntry dataPhase (upright (shell_length a)) - ↑(sea_entry a)) * (seaDet 1 (shellKick 0 a) * seaDet 1 (shellKick 1 a)) + ↑(sea_entry a) * (seaDet 1 (shellKick 0 a) * seaDet 1 (shellKick 1 a) - ↑(sea_survival a))
  push_cast [(h.isMild ha).coherence_eq isPhase_dataPhase, sea_coherence, shellKick]
  ring

end SeaChecks

end Jellium.Sharp.Sea

end

end Jellium.Upper.Sharp.Sea.Dipole

section Jellium.Upper.Sharp.Sea.Dot

/-!
# Dot products of signed words

The checker has only natural numbers, so we keep a sign in the last bit. Each term of a dot product
is made positive by adding the size of its first factor, and we take off their total at the end.
These offsets are no larger than the numbers themselves, so they cost hardly any digits.

A signed word `x` stands for `(-1)ˣ x / 2⁵⁸`. The second factors are wide words, as in `Word.lean`.
The main statement is `isSigned_dot`.
-/

open Finset Numerics

noncomputable section

namespace Jellium.Sharp.Sea

/-- `x` stands for `a`, with an error of at most `e` last bits. As in floating point, that error is
never far below a fixed share of `a`. So it also bounds what the rounding of a factor does. -/
def IsClose (x a e : ℝ) : Prop := |x - 2 ^ 58 * a| ≤ e ∧ 512 * |a| ≤ e

/-- The signed word `x` stands for a number, up to some last bits. -/
abbrev IsSigned (x : ℕ) : ℝ → ℝ → Prop := IsClose (sea_integer x)

/-- `2 * terms - mass` stands for a dot product, up to some last bits. The mass is the sum of the
sizes of its first factors. -/
def IsDot (terms mass : ℕ) : ℝ → ℝ → Prop := IsClose (2 * terms - mass)

variable {ι : Type*} {s : Finset ι} {x y x' y' n : ℕ} {a b c d e e' p q : ℝ}

theorem abs_integer : |sea_integer x| = x := by simp [sea_integer, apply_ite abs]

/-- The high word of a product drops the product of the low halves, and rounds down. -/
theorem sea_high_spec (x y : ℕ) :
    (2 ^ 56 * sea_high x y : ℝ) ≤ x * y ∧ (x * y : ℝ) ≤ 2 ^ 56 * (sea_high x y + 2) := by
  have split := congr($(x.div_add_mod 0x10000000) * $(y.div_add_mod 0x10000000))
  --> split : (268435456 * (x / 268435456) + x % 268435456) * (268435456 * (y / 268435456) + y % 268435456) = x * y
  have low := Nat.mul_lt_mul'' (x.mod_lt (y := 0x10000000) (by simp))
    (y.mod_lt (y := 0x10000000) (by simp))
  --> low : x % 268435456 * (y % 268435456) < 268435456 * 268435456
  norm_cast
  --> ⊢ 2 ^ 56 * sea_high x y ≤ x * y ∧ x * y ≤ 2 ^ 56 * (sea_high x y + 2)
  simp only [sea_high, ← split]
  generalize x / 0x10000000 = p, y / 0x10000000 = q, x % 0x10000000 = r, y % 0x10000000 = s at *
  --> p q r s : ℕ;  split : (268435456 * p + r) * (268435456 * q + s) = x * y
  --> low : r * s < 268435456 * 268435456
  --> ⊢ 2 ^ 56 * (p * q + (p * s + r * q) / 268435456) ≤ (268435456 * p + r) * (268435456 * q + s) ∧ (268435456 * p + r) * (268435456 * q + s) ≤ 2 ^ 56 * (p * q + (p * s + r * q) / 268435456 + 2)
  ring_nf at low ⊢; /-> low : r * s < 72057594037927936  ⊢ p * q * 72057594037927936 + (r * q + s * p) / 268435456 * 72057594037927936 ≤ r * s + r * q * 268435456 + s * p * 268435456 + p * q * 72057594037927936 ∧ r * s + r * q * 268435456 + s * p * 268435456 + p * q * 72057594037927936 ≤ 144115188075855872 + p * q * 72057594037927936 + (r * q + s * p) / 268435456 * 72057594037927936 -/ omega

theorem isSigned_zero (h : 0 ≤ e) : IsSigned 0 0 e := by simpa [IsClose, sea_integer]

namespace IsClose

theorem nonneg (h : IsClose p a e) : 0 ≤ e := (abs_nonneg _).trans h.1

theorem mono (h : IsClose p a e) (eq : a = b) (le : e ≤ e') : IsClose p b e' :=
  eq ▸ h.imp le.trans' le.trans'

theorem add (h : IsClose p a e) (h' : IsClose q b e') : IsClose (p + q) (a + b) (e + e') := by
  grind [IsClose]

theorem mul (h : IsClose p a e) (c : ℝ) : IsClose (c * p) (c * a) (|c| * e) :=
  ⟨by grw [mul_left_comm, ← mul_sub, abs_mul, h.1], by grw [abs_mul, mul_left_comm, h.2]⟩

theorem move (h : IsClose p a e) (near : |q - p| ≤ d) : IsClose q a (e + d) := by grind [IsClose]

variable (h : IsSigned x a e)
include h

/-- Adding 1 changes the sign. -/
theorem flip (lt : n < 2) : IsSigned (x + n) ((-1) ^ n * a) (e + 1) := by
  refine move (by simpa using h.mul ((-1) ^ n)) ?_
  --> ⊢ |sea_integer (x + n) - (-1) ^ n * sea_integer x| ≤ 1
  interval_cases n <;> push_cast [sea_integer] <;> grind

theorem abs_sub_le : |x - 2 ^ 58 * abs a| ≤ e := by
  simpa [abs_integer] using (abs_abs_sub_abs_le ..).trans h.1

/-- A lower bound on the square of the number that a signed word stands for. -/
theorem le_sq : 2 ^ 54 * sea_high (4 * x) x - 2 * e * x ≤ 2 ^ 116 * a ^ 2 := by
  have high := (sea_high_spec (4 * x) x).1
  --> high : 2 ^ 56 * ↑(sea_high (4 * x) x) ≤ ↑(4 * x) * ↑x
  grw [← sq_abs a, ← le_of_abs_le h.abs_sub_le]
  --> ⊢ 2 ^ 54 * ↑(sea_high (4 * x) x) - 2 * (↑x - 2 ^ 58 * |a|) * ↑x ≤ 2 ^ 116 * |a| ^ 2
  push_cast at high
  --> high : 2 ^ 56 * ↑(sea_high (4 * x) x) ≤ 4 * ↑x * ↑x
  linarith [sq_nonneg (x - 2 ^ 58 * |a|)]

/-- An upper bound on the square of the number that a signed word stands for. -/
theorem sq_le (small : e ≤ n) (pos : 0 < n := by simp) :
    a ^ 2 ≤ sea_square n x / (2 ^ 58 / n) ^ 2 := by
  rw [sea_square, Nat.cast_mul, ← sq, ← div_pow, ← sq_abs a, div_div_eq_mul_div]
  --> ⊢ |a| ^ 2 ≤ (↑(x / n + 2) * ↑n / 2 ^ 58) ^ 2
  gcongr; push_cast
  --> ⊢ |a| ≤ (↑(x / n) + 2) * ↑n / 2 ^ 58
  linarith [neg_le_of_abs_le h.abs_sub_le, (div_bounds x pos).2]

/-- **One term of a dot product.** -/
theorem term (wide : IsWide y b d) (le : |b| ≤ c) :
    IsDot (sea_term x y) x (a * b) (e * (c + d / 60) + 4) := by
  have size : |sea_integer x / 2 ^ 55| ≤ e / 60 := by grind [IsClose]
  refine (((h.mul b).move (q := sea_integer x * (y / 2 ^ 55 - 1))
    ((abs_mul_le size wide.error_le).trans_eq' (by ring_nf))).move (d := 4) ?_).mono (mul_comm ..)
    (by nlinarith only [h.nonneg, le])
  --> ⊢ |2 * ↑(sea_term x y) - ↑x - sea_integer x * (↑y / 2 ^ 55 - 1)| ≤ 4
  have := And.intro (sea_high_spec x y) (sea_high_spec x (2 ^ 56 - y))
  --> this : (2 ^ 56 * ↑(sea_high x y) ≤ ↑x * ↑y ∧ ↑x * ↑y ≤ 2 ^ 56 * (↑(sea_high x y) + 2)) ∧ 2 ^ 56 * ↑(sea_high x (2 ^ 56 - y)) ≤ ↑x * ↑(2 ^ 56 - y) ∧ ↑x * ↑(2 ^ 56 - y) ≤ 2 ^ 56 * (↑(sea_high x (2 ^ 56 - y)) + 2)
  rw [Nat.cast_sub wide.word_le] at this
  --> this : … ∧ 2 ^ 56 * ↑(sea_high x (2 ^ 56 - y)) ≤ ↑x * (↑(2 ^ 56) - ↑y) ∧ ↑x * (↑(2 ^ 56) - ↑y) ≤ …
  norm_num at this
  --> this : (72057594037927936 * ↑(sea_high x y) ≤ ↑x * ↑y ∧ ↑x * ↑y ≤ 72057594037927936 * (↑(sea_high x y) + 2)) ∧ 72057594037927936 * ↑(sea_high x (72057594037927936 - y)) ≤ ↑x * (72057594037927936 - ↑y) ∧ ↑x * (72057594037927936 - ↑y) ≤ 72057594037927936 * (↑(sea_high x (72057594037927936 - y)) + 2)
  rw [sea_term, sea_integer, abs_le]
  --> ⊢ -4 ≤ 2 * ↑(sea_high x (if x % 2 = 0 then y else 72057594037927936 - y)) - ↑x - (if x % 2 = 0 then ↑x else -↑x) * (↑y / 2 ^ 55 - 1) ∧ 2 * ↑(sea_high x (if x % 2 = 0 then y else 72057594037927936 - y)) - ↑x - (if x % 2 = 0 then ↑x else -↑x) * (↑y / 2 ^ 55 - 1) ≤ 4
  split_ifs <;> constructor <;> linarith

end IsClose

namespace IsDot

theorem add (h : IsDot x y a e) (h' : IsDot x' y' b e') :
    IsDot (x + x') (y + y') (a + b) (e + e') := by
  simpa [IsDot, mul_add, add_sub_add_comm] using IsClose.add h h'

theorem mul (h : IsDot x y a e) (n : ℕ) : IsDot (n * x) (n * y) (n * a) (n * e) := by
  simpa [IsDot, mul_sub, mul_left_comm] using IsClose.mul h n

theorem sum {x y : ι → ℕ} {a e : ι → ℝ} (h : ∀ k ∈ s, IsDot (x k) (y k) (a k) (e k)) :
    IsDot (∑ k ∈ s, x k) (∑ k ∈ s, y k) (∑ k ∈ s, a k) (∑ k ∈ s, e k) := by
  induction s using cons_induction with
  --> h : ∀ k ∈ ∅, IsDot (x k) (y k) (a k) (e k)
  --> ⊢ IsDot (∑ k ∈ ∅, x k) (∑ k ∈ ∅, y k) (∑ k ∈ ∅, a k) (∑ k ∈ ∅, e k)
  | empty => simp [IsDot, IsClose]
  --> k : ι;  h✝ : k ∉ s
  --> ih : (∀ k ∈ s, IsDot (x k) (y k) (a k) (e k)) → IsDot (∑ k ∈ s, x k) (∑ k ∈ s, y k) (∑ k ∈ s, a k) (∑ k ∈ s, e k)
  --> h : ∀ k_1 ∈ cons k s h✝, IsDot (x k_1) (y k_1) (a k_1) (e k_1)
  --> ⊢ IsDot (∑ k ∈ cons k s h✝, x k) (∑ k ∈ cons k s h✝, y k) (∑ k ∈ cons k s h✝, a k) (∑ k ∈ cons k s h✝, e k)
  | cons k s _ ih => simpa only [sum_cons] using (h k (by simp)).add (ih (by simp_all))

theorem isSigned (h : IsDot x y a e) : IsSigned (sea_dot x y) a (e + 2) := IsClose.move h <| by
  --> ⊢ |sea_integer (sea_dot x y) - (2 * ↑x - ↑y)| ≤ 2
  simp only [sea_integer, sea_dot, abs_le]
  split_ifs <;> norm_cast <;> simp only [Int.subNatNat_eq_coe] <;> omega

end IsDot

theorem IsClose.plus (h : IsSigned x a e) (h' : IsSigned y b e') :
    IsSigned (sea_plus x y) (a + b) (e + e' + 2) := IsDot.isSigned <| by
  --> ⊢ IsDot ((if x % 2 = 0 then x else 0) + if y % 2 = 0 then y else 0) (x + y) (a + b) (e + e')
  unfold IsDot
  --> ⊢ IsClose (2 * ↑((if x % 2 = 0 then x else 0) + if y % 2 = 0 then y else 0) - ↑(x + y)) (a + b) (e + e')
  convert h.add h' using 1
  --> ⊢ 2 * ↑((if x % 2 = 0 then x else 0) + if y % 2 = 0 then y else 0) - ↑(x + y) = sea_integer x + sea_integer y
  push_cast [sea_integer]
  --> ⊢ 2 * ((if x % 2 = 0 then ↑x else 0) + if y % 2 = 0 then ↑y else 0) - (↑x + ↑y) = (if x % 2 = 0 then ↑x else -↑x) + if y % 2 = 0 then ↑y else -↑y
  grind

theorem IsClose.minus (h : IsSigned x a e) (h' : IsSigned y b e') :
    IsSigned (sea_minus x y) (a - b) (e + e' + 3) :=
  (h.plus (h'.flip one_lt_two)).mono (by ring) (by linarith)

theorem IsWide.multiple (h : IsWide y b d) (n : ℕ) (le : d ≤ 64 := by norm_num) :
    IsSigned (sea_multiple n y) (n * b) (n * 512 + 2) :=
  (IsDot.mul (by unfold IsDot; push_cast; grind [IsWide, IsClose]) n).isSigned

theorem isWide_halved (h : x ≤ 2 ^ 59) : IsWide (sea_halved x) (sea_integer x / 2 ^ 58 / 2) 1 := by
  refine ⟨by grind [sea_halved], ?_⟩
  --> ⊢ |sea_integer x / 2 ^ 58 / 2| ≤ 1 ∧ |↑(sea_halved x) - 2 ^ 55 * (sea_integer x / 2 ^ 58 / 2 + 1)| ≤ 1
  have := And.intro (div_bounds x (d := 16) (by simp)) (x.cast_nonneg (α := ℝ))
  --> this : (↑16 * ↑(x / 16) ≤ ↑x ∧ ↑x < ↑16 * (↑(x / 16) + 1)) ∧ 0 ≤ ↑x
  rw [sea_halved, sea_integer, Nat.cast_ite, Nat.cast_sub (by omega)]
  --> ⊢ |(if x % 2 = 0 then ↑x else -↑x) / 2 ^ 58 / 2| ≤ 1 ∧ |(if x % 2 = 0 then ↑(36028797018963968 + x / 16) else ↑36028797018963968 - ↑(x / 16)) - 2 ^ 55 * ((if x % 2 = 0 then ↑x else -↑x) / 2 ^ 58 / 2 + 1)| ≤ 1
  rify at h; push_cast at this ⊢; /-> this : (16 * ↑(x / 16) ≤ ↑x ∧ ↑x < 16 * (↑(x / 16) + 1)) ∧ 0 ≤ ↑x;  h : ↑x ≤ 2 ^ 59  ⊢ … ∧ |(if x % 2 = 0 then 36028797018963968 + ↑(x / 16) else 36028797018963968 - ↑(x / 16)) - …| ≤ 1 -/ grind

/-- **A dot product**, whose signed words all have the same error. -/
theorem isSigned_dot {x y : ℕ → ℕ} {a b : ℕ → ℝ} (h : ∀ k ∈ range n, IsSigned (x k) (a k) e)
    (wide : ∀ k ∈ range n, IsWide (y k) (b k) 1) :
    IsSigned (sea_dot (∑ k ∈ range n, sea_term (x k) (y k)) (∑ k ∈ range n, x k))
      (∑ k ∈ range n, a k * b k) (sea_blur n e (∑ k ∈ range n, |b k|)) :=
  (IsDot.sum fun k hk => (h k hk).term (wide k hk) le_rfl).isSigned.mono rfl <| by
    --> ⊢ ∑ k ∈ range n, (e * (|b k| + 1 / 60) + 4) + 2 ≤ sea_blur n e (∑ k ∈ range n, |b k|)
    simp [sea_blur, sum_add_distrib, ← mul_sum]; /-> ⊢ e * (∑ x ∈ range n, |b x| + ↑n * 60⁻¹) + ↑n * 4 ≤ e * (∑ x ∈ range n, |b x| + ↑n / 60) + 4 * ↑n -/ linarith

end Jellium.Sharp.Sea

end

end Jellium.Upper.Sharp.Sea.Dot

/-!
----------------------------------------------------------------------------------------------------
# Chapter 13. Shared pairs

One dipole excites a pair, and the other absorbs it. Together with the three-point term, this is an
integral over one wave number, which `BosonChecks.energy_le` bounds.

* `Boson.Means`: Averaging vectors over the axis of a dipole
* `Boson.Misfit`: How an error is spread over the momenta
* `Boson.Pairs`: The pairs that a dipole excites
* `Boson.Bound`: The energy of the terms that need no grid
* `Boson.Model`: The tables as a model of a dipole
* `Boson.Slope`: The sources as polynomials
* `Boson.Main`: The checker's bound on the three-point term and one boson
* `Wake.Row`: Derivatives of tables
* `Wake.Wake`: The wake of a field
* `Wake.Main`: The overlap of two nonlocal amplitudes
-/

section Jellium.Upper.Sharp.Boson.Means

/-!
# Averaging vectors over the axis of a dipole

This folder bounds the two parts of the Coulomb energy that need no grid: the three-point term, and
the exchange of one boson. At each wave vector, and apart from an exchange hole, they are the change
in the squared norm of one density wave.

* `Spectrum` builds the Hilbert space of the particle-hole pairs with a given total momentum, which
  we call a *fibre*. `Pairs` writes both terms as inner products there.
* `Misfit` and `Bound` replace the pairs by those of local fields, and bound what that misses. They
  hold for any kick and any move.
* `Model` and `Slope` take the fields and the charges from the checker's tables, and `Main` proves
  that `boson_energy` is an upper bound.

In this file `H` is any Hilbert space, and `𝕊` is the uniform distribution of directions. A dipole
with the axis `n` has the charge `ρ n` at one wave vector, and excites the vector `x n` in that
fibre. The energy depends on the mean of their product. Only the inner products of these vectors are
known to be measurable, so we take this mean in the weak sense of Pettis.

## Main statements

* `exists_hasMean`: the mean exists.
* `HasMean.two_mul_re_le` bounds it by mean squares. It pairs the even part of the charge with that
  of the vector, and likewise the odd parts.
-/

open MeasureTheory Finset Jellium.Math Jellium.Dipoles
open scoped Shortcuts ComplexConjugate ComplexInnerProductSpace

noncomputable section

namespace Jellium.Sharp.Sea

variable {H : Type} [NormedAddCommGroup H] [InnerProductSpace ℂ H] {ρ ρ' G : Dir → ℂ}
  {x x' : Dir → H} {V V' : H}

/-- The even (0) or odd (1) part of a function of the axis. -/
def axisPart (p : ℕ) (x : Dir → H) (n : Dir) : H := (2⁻¹ : ℂ) • (x n + (-1 : ℂ) ^ p • x (-n))

/-- The mean square of a function of the axis. -/
def axisMeanSq (x : Dir → H) : ℝ := ∫ n, ‖x n‖ ^ 2 ∂𝕊

/-- `V` is the mean of `ρ n • x n` over the axes `n`, in the weak sense: this holds for their inner
products with every vector. -/
def HasMean (ρ : Dir → ℂ) (x : Dir → H) (V : H) : Prop :=
  ∀ w, Integrable (fun n => ρ n * ⟪w, x n⟫) 𝕊 ∧ ∫ n, ρ n * ⟪w, x n⟫ ∂𝕊 = ⟪w, V⟫

theorem measurePreserving_dir_neg : MeasurePreserving (Homeomorph.neg Dir) 𝕊 𝕊 :=
  measurePreserving_of_integral (Homeomorph.measurable _) fun f _ => by
    --> ⊢ ∫ (x : Dir), f ((Homeomorph.neg Dir) x) ∂𝕊 = ∫ (z : Dir), f z ∂𝕊
    simpa [← coe_neg_sphere] using integral_dir_comp (.neg ℝ) (Subtype.val.extend f 0)

/-- If the products of some vectors with each other are measurable, so are those with any vector. -/
theorem measurable_inner_of_gram [CompleteSpace H] (h : ∀ m, Measurable (⟪x m, x ·⟫)) (w : H) :
    Measurable (⟪w, x ·⟫) := by
  -- The vectors with this property form a closed subspace, which contains every `x m`.
  let K : Submodule ℂ H :=
    { carrier := {w | Measurable (⟪w, x ·⟫)}
      zero_mem' := by simp
      add_mem' h h' := by simpa using Measurable.fun_add h h'
      smul_mem' c _ h := by simpa using Measurable.mul_const h (conj c) }
  have : IsClosed (K : Set H) := IsSeqClosed.isClosed fun _ _ mem lim =>
    measurable_of_tendsto_metrizable mem (tendsto_pi_nhds.2 fun _ => lim.inner tendsto_const_nhds)
  -- The part of `w` that is orthogonal to this subspace contributes nothing.
  obtain ⟨u, hu, v, hv, rfl⟩ := K.exists_add_mem_mem_orthogonal w
  --> u : H;  hu : u ∈ K;  v : H;  hv : v ∈ Kᗮ  ⊢ Measurable fun x_1 => ⟪u + v, x x_1⟫
  simpa only [inner_add_left, K.inner_left_of_mem_orthogonal (h _) hv, add_zero] using! hu

/-- The weak mean exists if the inner products of the vectors are bounded and measurable. -/
theorem exists_hasMean [CompleteSpace H] (hρ : Continuous ρ)
    (h : IsBdd fun p : Dir × Dir => ⟪x p.1, x p.2⟫) : ∃ V, HasMean ρ x V := by
  obtain ⟨C, hC⟩ := h.bounded
  --> C : ℝ;  hC : ∀ (x_1 : Dir × Dir), ‖⟪x x_1.1, x x_1.2⟫‖ ≤ C
  have le (w n) : ‖⟪w, x n⟫‖ ≤ √C * ‖w‖ := by
    grw [norm_inner_le_norm, mul_comm, ← hC (n, n)]; /-> ⊢ ‖x n‖ * ‖w‖ ≤ √‖⟪x (n, n).1, x (n, n).2⟫‖ * ‖w‖ -/ simp
  have int (w) := IsBdd.integrable_mul
    ⟨measurable_inner_of_gram (fun m => (h.comp (m, ·)).measurable) w, _, le w⟩ (integrable_dir hρ)
  -- The mean product with `w` is a bounded functional of `w`, so Riesz's theorem gives a vector.
  --> int : ∀ (w : H), Integrable (fun x_1 => ρ x_1 * ⟪w, x x_1⟫) 𝕊
  let L : H →ₗ[ℂ] ℂ :=
    { toFun w := conj (∫ n, ρ n * ⟪w, x n⟫ ∂𝕊)
      map_add' u v := by simp only [inner_add_left, mul_add, integral_add (int u) (int v), map_add]
      map_smul' c w := by simp [← mul_assoc, integral_mul_const, mul_comm c] }
  refine ⟨(InnerProductSpace.toDual ℂ H).symm (L.mkContinuous ((∫ n, ‖ρ n‖ ∂𝕊) * √C) fun w => ?_),
    fun w => ⟨int w, by rw [← inner_conj_symm, InnerProductSpace.toDual_symm_apply]; /-> w : H  ⊢ ∫ (n : Dir), ρ n * ⟪w, x n⟫ ∂𝕊 = (starRingEnd ℂ) ((L.mkContinuous ((∫ (n : Dir), ‖ρ n‖ ∂𝕊) * √C) ⋯) w) -/ simp [L]⟩⟩
  --> w : H  ⊢ ‖L w‖ ≤ (∫ (n : Dir), ‖ρ n‖ ∂𝕊) * √C * ‖w‖
  rw [mul_assoc, ← integral_mul_const]
  --> ⊢ ‖L w‖ ≤ ∫ (a : Dir), ‖ρ a‖ * (√C * ‖w‖) ∂𝕊
  exact (Complex.norm_conj _).trans_le (norm_integral_le_of_norm_le
    ((integrable_dir hρ).norm.mul_const _) (.of_forall fun n => norm_mul_le_of_le le_rfl (le w n)))

/-- Young's inequality `2 a b ≤ μ a² + b² / μ`, for the mean of a sum of products. Term `p` has its
own weight `μ p`. -/
theorem two_mul_norm_mean_le {s : Finset ℕ} {f : Dir → ℂ} {ρ : ℕ → Dir → ℂ} {x : ℕ → Dir → H}
    {μ : ℕ → ℝ} {w : H} (e : ∀ n, f n = ∑ p ∈ s, ρ p n * ⟪w, x p n⟫)
    (h : ∀ p ∈ s, 0 < μ p ∧ Continuous (ρ p) ∧ Continuous (‖x p ·‖ ^ 2)) :
    2 * ‖∫ n, f n ∂𝕊‖ ≤ ∑ p ∈ s, (‖w‖ ^ 2 * (μ p * axisMeanSq (ρ p)) + axisMeanSq (x p) / μ p) := by
  have int {f : Dir → ℝ} (hf : Continuous f) : Integrable f 𝕊 :=
    hf.integrable_of_hasCompactSupport (.of_compactSpace f)
  have left (p hp) := ((int ((h p hp).2.1.norm.fun_pow 2)).const_mul (μ p)).const_mul (‖w‖ ^ 2)
  --> left : ∀ p ∈ s, Integrable (fun x => ‖w‖ ^ 2 * (μ p * ‖ρ p x‖ ^ 2)) 𝕊
  have right (p hp) := (int (h p hp).2.2).div_const (μ p)
  --> right : ∀ p ∈ s, Integrable (fun x_1 => ‖x p x_1‖ ^ 2 / μ p) 𝕊
  have both (p hp) := (left p hp).fun_add (right p hp)
  --> both : ∀ p ∈ s, Integrable (fun i => ‖w‖ ^ 2 * (μ p * ‖ρ p i‖ ^ 2) + ‖x p i‖ ^ 2 / μ p) 𝕊
  grw [norm_integral_le_of_norm_le ((integrable_finsetSum s both).div_const 2)
      (.of_forall fun n => ?_),
    integral_div, mul_div_cancel₀ _ two_ne_zero, integral_finsetSum s both]
  --> ⊢ ∑ i ∈ s, ∫ (a : Dir), ‖w‖ ^ 2 * (μ i * ‖ρ i a‖ ^ 2) + ‖x i a‖ ^ 2 / μ i ∂𝕊 ≤ …
  · refine sum_le_sum fun p hp => ?_
    --> p : ℕ;  hp : p ∈ s
    --> ⊢ ∫ (a : Dir), ‖w‖ ^ 2 * (μ p * ‖ρ p a‖ ^ 2) + ‖x p a‖ ^ 2 / μ p ∂𝕊 ≤ ‖w‖ ^ 2 * (μ p * axisMeanSq (ρ p)) + axisMeanSq (x p) / μ p
    simp only [integral_add (left p hp) (right p hp), integral_const_mul, integral_div, axisMeanSq,
      le_rfl]
  --> n : Dir  ⊢ ‖f n‖ ≤ (∑ i ∈ s, (‖w‖ ^ 2 * (μ i * ‖ρ i n‖ ^ 2) + ‖x i n‖ ^ 2 / μ i)) / 2
  · rw [e, sum_div]
    --> ⊢ ‖∑ p ∈ s, ρ p n * ⟪w, x p n⟫‖ ≤ ∑ i ∈ s, (‖w‖ ^ 2 * (μ i * ‖ρ i n‖ ^ 2) + ‖x i n‖ ^ 2 / μ i) / 2
    refine norm_sum_le_of_le _ fun p hp => ?_
    --> p : ℕ;  hp : p ∈ s  ⊢ ‖ρ p n * ⟪w, x p n⟫‖ ≤ (‖w‖ ^ 2 * (μ p * ‖ρ p n‖ ^ 2) + ‖x p n‖ ^ 2 / μ p) / 2
    grw [norm_mul, norm_inner_le_norm]
    --> ⊢ ‖ρ p n‖ * (‖w‖ * ‖x p n‖) ≤ (‖w‖ ^ 2 * (μ p * ‖ρ p n‖ ^ 2) + ‖x p n‖ ^ 2 / μ p) / 2
    linear_combination two_mul_le_add_mul_sq (a := ‖w‖ * ‖ρ p n‖) (b := ‖x p n‖) (h p hp).1 / 2

/-- Young's inequality with the weight `μ`, for the mean product of two scalar functions. -/
theorem two_mul_re_mean_le {μ : ℝ} (hμ : 0 < μ) (hρ : Continuous ρ) (hG : Continuous G) (c : ℂ) :
    2 * (conj c * ∫ n, ρ n * G n ∂𝕊).re ≤ ‖c‖ ^ 2 * (μ * axisMeanSq ρ) + axisMeanSq G / μ := by
  grw [Complex.re_le_norm, ← integral_const_mul,
    two_mul_norm_mean_le (s := {0}) (w := c)
      (x := fun _ => G) (fun n => ?_) fun _ _ => ⟨hμ, hρ, by fun_prop⟩, sum_singleton]
  --> n : Dir  ⊢ (starRingEnd ℂ) c * (ρ n * G n) = ∑ p ∈ {0}, ρ n * ⟪c, G n⟫
  simp; /-> ⊢ (starRingEnd ℂ) c * (ρ n * G n) = ρ n * (G n * (starRingEnd ℂ) c) -/ ring

namespace HasMean

variable (h : HasMean ρ x V)
include h

/-- The inner product of two means is the double mean of the inner products. -/
theorem inner (h' : HasMean ρ' x' V') :
    ∫ n, ρ n * ∫ n', conj (ρ' n') * ⟪x' n', x n⟫ ∂𝕊 ∂𝕊 = ⟪V', V⟫ := by
  rw [← (h V').2]
  --> ⊢ … = ∫ (n : Dir), ρ n * ⟪V', x n⟫ ∂𝕊
  simp only [← inner_conj_symm V', ← (h' _).2, ← integral_conj, map_mul, inner_conj_symm (x' _)]

/-- Subtracting multiples of a fixed vector `e` commutes with the mean. -/
theorem sub_smul (hρ : Continuous ρ) (hG : Continuous G) (e : H) :
    HasMean ρ (fun n => x n - G n • e) (V - (∫ n, ρ n * G n ∂𝕊) • e) := fun w => by
  --> ⊢ Integrable (fun n => ρ n * ⟪w, (fun n => x n - G n • e) n⟫) 𝕊 ∧ ∫ (n : Dir), ρ n * ⟪w, (fun n => x n - G n • e) n⟫ ∂𝕊 = ⟪w, V - (∫ (n : Dir), ρ n * G n ∂𝕊) • e⟫
  simp only [inner_sub_right, inner_smul_right, mul_sub, ← mul_assoc]
  --> ⊢ Integrable (fun n => ρ n * ⟪w, x n⟫ - ρ n * G n * ⟪w, e⟫) 𝕊 ∧ ∫ (n : Dir), ρ n * ⟪w, x n⟫ - ρ n * G n * ⟪w, e⟫ ∂𝕊 = ⟪w, V⟫ - (∫ (n : Dir), ρ n * G n ∂𝕊) * ⟪w, e⟫
  exact ⟨(h w).1.sub integrable_dir, by
    --> ⊢ ∫ (n : Dir), ρ n * ⟪w, x n⟫ - ρ n * G n * ⟪w, e⟫ ∂𝕊 = ⟪w, V⟫ - (∫ (n : Dir), ρ n * G n ∂𝕊) * ⟪w, e⟫
    rw [integral_sub (h w).1 integrable_dir, (h w).2, integral_mul_const]⟩

/-- Young's inequality for the product of a mean with any vector `w`. Only parts of the same parity
meet, so the even (0) and the odd (1) ones may have different weights `μ p`. -/
theorem two_mul_re_le {μ : ℕ → ℝ} (hρ : Continuous ρ)
    (hx : ∀ p < 2, 0 < μ p ∧ Continuous (‖axisPart p x ·‖ ^ 2)) (w : H) :
    2 * ⟪w, V⟫.re ≤ ∑ p ∈ range 2,
      (‖w‖ ^ 2 * (μ p * axisMeanSq (axisPart p ρ)) + axisMeanSq (axisPart p x) / μ p) := by
  -- Averaging the integrand over the axes `n` and `-n` cancels its terms of mixed parity.
  have twice :=
    integral_add (h w).1 (measurePreserving_dir_neg.integrable_comp_of_integrable (h w).1)
  --> twice : ∫ (a : Dir), ρ a * ⟪w, x a⟫ + ((fun n => ρ n * ⟪w, x n⟫) ∘ ⇑(Homeomorph.neg Dir)) a ∂𝕊 = ∫ (a : Dir), ρ a * ⟪w, x a⟫ ∂𝕊 + ∫ (a : Dir), ((fun n => ρ n * ⟪w, x n⟫) ∘ ⇑(Homeomorph.neg Dir)) a ∂𝕊
  simp only [Function.comp,
    measurePreserving_dir_neg.integral_comp (Homeomorph.measurableEmbedding _)
      fun n => ρ n * ⟪w, x n⟫, (h w).2] at twice
  --> twice : ∫ (a : Dir), ρ a * ⟪w, x a⟫ + ρ ((Homeomorph.neg Dir) a) * ⟪w, x ((Homeomorph.neg Dir) a)⟫ ∂𝕊 = ⟪w, V⟫ + ⟪w, V⟫
  grw [Complex.re_le_norm, ← add_self_div_two ⟪w, V⟫, ← twice, ← integral_div]
  --> ⊢ 2 * ‖∫ (a : Dir), (ρ a * ⟪w, x a⟫ + ρ ((Homeomorph.neg Dir) a) * ⟪w, x ((Homeomorph.neg Dir) a)⟫) / 2 ∂𝕊‖ ≤ …
  refine two_mul_norm_mean_le (fun n => ?_) fun p hp =>
    (hx p (mem_range.1 hp)).imp_right (⟨by unfold axisPart; fun_prop, ·⟩)
  --> n : Dir
  --> ⊢ (ρ n * ⟪w, x n⟫ + ρ ((Homeomorph.neg Dir) n) * ⟪w, x ((Homeomorph.neg Dir) n)⟫) / 2 = ∑ p ∈ range 2, axisPart p ρ n * ⟪w, axisPart p x n⟫
  simp [sum_range_succ, axisPart]; /-> ⊢ (ρ n * ⟪w, x n⟫ + ρ (-n) * ⟪w, x (-n)⟫) / 2 = 2⁻¹ * (ρ n + ρ (-n)) * (2⁻¹ * ⟪w, x n⟫ + 2⁻¹ * ⟪w, x (-n)⟫) + 2⁻¹ * (ρ n + -ρ (-n)) * (2⁻¹ * ⟪w, x n⟫ + -(2⁻¹ * ⟪w, x (-n)⟫)) -/ ring

end HasMean

end Jellium.Sharp.Sea

end

end Jellium.Upper.Sharp.Boson.Means

section Jellium.Upper.Sharp.Boson.Misfit

/-!
# How an error is spread over the momenta

We imitate an amplitude or a density by a local field, and the checker bounds only the norm of what
this misses. But the energy needs the error at each momentum. By Plancherel's theorem, the squared
norm is the integral of the squared errors in the fibres, which we call its *spectral density*.

The true amplitudes and densities are integrable in space. The imitations needn't be, since their
transforms may jump from one sphere to the next. So we give them by these transforms
(`HasTransform`), and expand each square before we integrate it.

## Main statements

* `HasTransform.isSpectralDensity_sub`, for the error of a density.
* `HasTransform.isSpectralDensity_leftover`, for the error of an amplitude.
-/

open MeasureTheory Real Jellium.Math Jellium.Kick Jellium.Dipoles
open Jellium.Growth (ν ν_pos ν_eq)
open scoped Shortcuts ComplexConjugate ComplexInnerProductSpace

noncomputable section

namespace Jellium.Sharp.Sea

/-- The field `v`, which need not be integrable, has the `transform` `G`. -/
structure HasTransform (v : Orbital) (G : Space → ℂ) : Prop where
  /-- `v` is the inverse transform of `G`. The factor is the volume of the Fermi ball. -/
  hasHat : HasHat ((4 * π / 3 : ℂ) • v) G
  /-- `G` is continuous on each sphere about the origin. -/
  continuous {k : ℝ} : 0 < k → Continuous fun n : Dir => G (k • n)

/-- `f` is the spectral density of an error whose norm is at most `ε`. So its integral is at most
`ε²`, if the Fermi ball counts as a unit volume. -/
structure IsSpectralDensity (f : Space → ℝ) (ε : ℝ) : Prop where
  continuous {k : ℝ} : 0 < k → Continuous fun n : Dir => f (k • n)
  integrable : Integrable f
  le : ∫ q, f q ≤ 4 * π / 3 * ε ^ 2

/-- The squared distance, in the fibre at `q`, between `A` and `c` times the density wave. We expand
it so that it doesn't mention the fibre. -/
def leftover (A : Op) (c : ℂ) (q : Space) : ℝ :=
  (crossSpectrum A A q + conj c * (structureFactor ‖q‖ * c - 2 * transform (diagonal A) q)).re

variable {A : Op} {v v' w : Orbital} {G G' : Space → ℂ} {q : Space} {ε : ℝ}

/-- In any fibre that holds `A`, its `leftover` is indeed a squared distance. -/
theorem IsFibre.norm_sq {H : Type} [NormedAddCommGroup H] [InnerProductSpace ℂ H] {S : Set Op}
    {φ : Op →ₗ[ℂ] H} {e : H} (h : IsFibre S q φ e) (hA : A ∈ S) (c : ℂ) :
    ‖φ A - c • e‖ ^ 2 = leftover A c q := by
  rw [← inner_self_eq_norm_sq (𝕜 := ℂ), inner_sub_sub_self, ← inner_conj_symm (φ A) (c • e)]
  --> ⊢ RCLike.re (⟪φ A, φ A⟫ - (starRingEnd ℂ) ⟪c • e, φ A⟫ - ⟪c • e, φ A⟫ + ⟪c • e, c • e⟫) = leftover A c q
  simp only [inner_smul_left, inner_smul_right, h.wave, h.density A hA, h.inner A hA A hA]
  --> ⊢ RCLike.re (crossSpectrum A A q - (starRingEnd ℂ) ((starRingEnd ℂ) c * transform (diagonal A) q) - (starRingEnd ℂ) c * transform (diagonal A) q + c * ((starRingEnd ℂ) c * ↑(structureFactor ‖q‖))) = leftover A c q
  simp [leftover]; ring

theorem leftover_transported (hA : IsHS A) (U : Space ≃ₗᵢ[ℝ] Space) (c : ℂ) (q : Space) :
    leftover (transported U.toAffineIsometryEquiv A) c (U q) = leftover A c q := by
  simp only [leftover, crossSpectrum_transported hA hA, diagonal_transported hA,
    transform_transport, U.norm_map]

/-- Plancherel's theorem for an integrable field. -/
theorem normLe_transform (h : Integrable w.toFun) :
    NormLe volume (transform w) √(4 * π / 3 * ‖w‖ ^ 2) := by
  refine ((((NormLe.mk w.memLp le_rfl).hat h).comp (Measure.measurePreserving_neg volume)).const_mul
    (Complex.norm_of_nonneg (sqrt_nonneg ν)).le).mono (le_sqrt_of_sq_le (le_of_eq ?_))
  --> ⊢ (√ν * (√((2 * π) ^ 3) * √(∫ (x : Space), ‖w.toFun x‖ ^ 2))) ^ 2 = 4 * π / 3 * ‖w‖ ^ 2
  simp (disch := positivity) only [mul_pow, sq_sqrt, ν_eq, w.norm_sq_eq]
  --> ⊢ 1 / (6 * π ^ 2) * (2 ^ 3 * π ^ 3 * ∫ (x : Space), ‖w.toFun x‖ ^ 2) = 4 * π / 3 * ∫ (x : Space), ‖w.toFun x‖ ^ 2
  field

namespace HasTransform

variable (h : HasTransform v G)
include h

theorem add (h' : HasTransform v' G') : HasTransform (v + v') fun q => G q + G' q :=
  ⟨⟨h.hasHat.integrable.add h'.hasHat.integrable, h.hasHat.memLp.add h'.hasHat.memLp, by
      --> ⊢ HasValues ((4 * ↑π / 3) • (v + v')) (hat fun q => G q + G' q)
      simpa only [smul_add, ← hat_add h.hasHat.integrable h'.hasHat.integrable] using
        h.hasHat.is.add h'.hasHat.is⟩,
    fun hk => (h.continuous hk).add (h'.continuous hk)⟩

theorem smul (c : ℂ) : HasTransform (c • v) fun q => c * G q :=
  ⟨by simpa only [smul_comm c] using h.hasHat.smul c, fun hk => (h.continuous hk).const_mul c⟩

theorem inversion : HasTransform (inversion v) fun q => G (-q) :=
  ⟨⟨h.hasHat.integrable.comp_neg,
      h.hasHat.memLp.comp_measurePreserving (Measure.measurePreserving_neg _), by
        --> ⊢ HasValues ((4 * ↑π / 3) • Sea.inversion v) (hat fun q => G (-q))
        simpa only [map_smul, ← hat_comp_neg] using h.hasHat.is.inversion⟩,
    fun hk => by simpa using (h.continuous hk).comp' continuous_neg⟩

/-- The density that a field excites has its transform, times the free structure factor. -/
theorem structureOp : HasTransform (structureOp v) fun q => structureFactor ‖q‖ * G q :=
  ⟨by simpa only [map_smul] using h.hasHat.structureOp,
    fun hk => .fun_mul (by fun_prop) (h.continuous hk)⟩

/-- Plancherel's theorem, if only the second field is integrable. -/
theorem integral_mul (hw : Integrable w.toFun) :
    ∫ q, conj (G q) * transform w q = 4 * π / 3 * ⟪v, w⟫ := by
  obtain ⟨f, is⟩ := exists_hasValues w
  --> f : Space → ℂ;  is : HasValues w f
  have := h.hasHat.is.inner is
  --> this : ⟪(4 * ↑π / 3) • v, w⟫ = ↑ν * ∫ (z : Space), (starRingEnd ℂ) (hat G z) * f z
  rw [← integral_neg_eq_self] at this
  --> this : ⟪(4 * ↑π / 3) • v, w⟫ = ↑ν * ∫ (x : Space), (starRingEnd ℂ) (hat G (-x)) * f (-x)
  simp only [conj_hat, neg_neg,
    integral_hat_mul (f := fun q => conj (G q))
      (Complex.conjCLE.integrable_comp_iff.2 h.hasHat.integrable)
      (is.integrable_iff.1 hw).comp_neg] at this
  --> this : ⟪(4 * ↑π / 3) • v, w⟫ = ↑ν * ∫ (k : Space), (starRingEnd ℂ) (G k) * hat (fun t => f (-t)) k
  simpa [is.transform_eq, mul_left_comm _ (ν : ℂ), integral_const_mul, hat_comp_neg, map_ofNat,
    mul_comm ⟪v, w⟫] using this.symm

/-- A squared distance from the field `v` expands into three terms, of which `K` is the first.
Plancherel's theorem integrates the other two, so it is enough to bound the integral of `K`. Here
`v'` will be `v` itself, or the density of its pairs. -/
theorem isSpectralDensity {K : Space → ℝ} (h' : HasTransform v' G') (hw : Integrable w.toFun)
    (hK : Continuous K) (int : Integrable K)
    (le : ∫ q, K q ≤ 4 * π / 3 * (ε ^ 2 + 2 * ⟪v, w⟫.re - ⟪v, v'⟫.re)) :
    IsSpectralDensity (fun q => K q + (conj (G q) * (G' q - 2 * transform w q)).re) ε := by
  have cont := continuous_transform hw
  --> cont : Continuous (transform w)
  have size := normLe_transform hw
  --> size : NormLe volume (transform w) √(4 * π / 3 * ‖w‖ ^ 2)
  have product {F a} := (NormLe.mk h.hasHat.memLp le_rfl).conjugate.integrable_mul (g := F) (b := a)
  --> product : ∀ {F : Space → ℂ} {a : ℝ}, NormLe volume F a → Integrable (fun x => (starRingEnd ℂ) (G x) * F x) volume
  have both := product (.sub ⟨h'.hasHat.memLp, le_rfl⟩ (size.const_mul (c := 2) le_rfl))
  --> both : Integrable (fun x => (starRingEnd ℂ) (G x) * (G' x - 2 * transform w x)) volume
  have total : ∫ q, conj (G q) * (G' q - 2 * transform w q) =
      (4 * π / 3 : ℝ) * (⟪v, v'⟫ - 2 * ⟪v, w⟫) := by
    have square := h.hasHat.inner h'.hasHat
    --> square : ⟪(4 * ↑π / 3) • v, (4 * ↑π / 3) • v'⟫ = 4 * ↑π / 3 * ∫ (k : Space), (starRingEnd ℂ) (G k) * G' k
    simp only [mul_sub, mul_left_comm _ (2 : ℂ)]
    --> ⊢ ∫ (q : Space), (starRingEnd ℂ) (G q) * G' q - 2 * ((starRingEnd ℂ) (G q) * transform w q) = ↑(4 * π / 3) * ⟪v, v'⟫ - 2 * (↑(4 * π / 3) * ⟪v, w⟫)
    rw [integral_sub (product ⟨h'.hasHat.memLp, le_rfl⟩) ((product size).const_mul 2),
      integral_const_mul, h.integral_mul hw]
    --> ⊢ (∫ (a : Space), (starRingEnd ℂ) (G a) * G' a) - 2 * (4 * ↑π / 3 * ⟪v, w⟫) = …
    simp at square ⊢; rw [← square]; /-> square : ⟪v, v'⟫ * (4 * ↑π / 3) = ∫ (k : Space), (starRingEnd ℂ) (G k) * G' k  ⊢ ⟪v, v'⟫ * (4 * ↑π / 3) = 4 * ↑π / 3 * ⟪v, v'⟫ -/ ring
  simp only [← RCLike.re_to_complex]
  --> ⊢ IsSpectralDensity (fun q => K q + RCLike.re ((starRingEnd ℂ) (G q) * (G' q - 2 * transform w q))) ε
  refine ⟨fun hk => ?_, int.fun_add both.re, ?_⟩
  --> hk : 0 < k✝
  --> ⊢ Continuous fun n => K (k✝ • ↑n) + RCLike.re ((starRingEnd ℂ) (G (k✝ • ↑n)) * (G' (k✝ • ↑n) - 2 * transform w (k✝ • ↑n)))
  · exact .fun_add (by fun_prop) (RCLike.continuous_re.comp'
      ((h.continuous hk).star.fun_mul ((h'.continuous hk).fun_sub (by fun_prop))))
  --> ⊢ ∫ (q : Space), K q + RCLike.re ((starRingEnd ℂ) (G q) * (G' q - 2 * transform w q)) ≤ 4 * π / 3 * ε ^ 2
  · rw [integral_add int both.re, integral_re both, total, RCLike.re_to_complex,
      Complex.re_ofReal_mul]
    --> ⊢ (∫ (a : Space), K a) + 4 * π / 3 * (⟪v, v'⟫ - 2 * ⟪v, w⟫).re ≤ 4 * π / 3 * ε ^ 2
    simp; /-> ⊢ (∫ (a : Space), K a) + 4 * π / 3 * (⟪v, v'⟫.re - 2 * ⟪v, w⟫.re) ≤ 4 * π / 3 * ε ^ 2 -/ linarith

/-- If `v` is within `ε` of an integrable field, then the squared difference of their transforms is
a spectral density for `ε`. -/
theorem isSpectralDensity_sub (hw : Integrable w.toFun) (le : ‖w - v‖ ≤ ε) :
    IsSpectralDensity (fun q => ‖transform w q - G q‖ ^ 2) ε := by
  have size := normLe_transform hw
  --> size : NormLe volume (transform w) √(4 * π / 3 * ‖w‖ ^ 2)
  convert h.isSpectralDensity h hw
    ((continuous_transform hw).norm.fun_pow 2) size.integrable_sq ?_ using 2
  --> x✝ : Space
  --> ⊢ ‖transform w x✝ - G x✝‖ ^ 2 = ‖transform w x✝‖ ^ 2 + ((starRingEnd ℂ) (G x✝) * (G x✝ - 2 * transform w x✝)).re
  · simp [Complex.sq_norm, Complex.normSq_apply]; /-> ⊢ ((transform w x✝).re - (G x✝).re) * ((transform w x✝).re - (G x✝).re) + ((transform w x✝).im - (G x✝).im) * ((transform w x✝).im - (G x✝).im) = (transform w x✝).re * (transform w x✝).re + (transform w x✝).im * (transform w x✝).im + ((G x✝).re * ((G x✝).re - 2 * (transform w x✝).re) + (G x✝).im * ((G x✝).im - 2 * (transform w x✝).im)) -/ ring
  --> ⊢ ∫ (q : Space), ‖transform w q‖ ^ 2 ≤ 4 * π / 3 * (ε ^ 2 + 2 * ⟪v, w⟫.re - ⟪v, v⟫.re)
  · grw [size.integral_le, sq_sqrt (by positivity), ← le, norm_sub_rev, @norm_sub_sq ℂ,
      ← inner_self_eq_norm_sq (𝕜 := ℂ) v]
    --> ⊢ 4 * π / 3 * ‖w‖ ^ 2 ≤ 4 * π / 3 * (RCLike.re ⟪v, v⟫ - 2 * RCLike.re ⟪v, w⟫ + ‖w‖ ^ 2 + 2 * ⟪v, w⟫.re - ⟪v, v⟫.re)
    simp only [RCLike.re_to_complex]
    --> ⊢ 4 * π / 3 * ‖w‖ ^ 2 ≤ 4 * π / 3 * (⟪v, v⟫.re - 2 * ⟪v, w⟫.re + ‖w‖ ^ 2 + 2 * ⟪v, w⟫.re - ⟪v, v⟫.re)
    linarith

/-- If the pairs of the field `v` are within `ε` of the amplitude `A`, in the Hilbert-Schmidt norm,
then their squared distances in the fibres are a spectral density for `ε`. -/
theorem isSpectralDensity_leftover (mem : A ∈ pairSpace) (link : A ∈ shortRangeWith A)
    (le : HSLe (A - excite v) ε) : IsSpectralDensity (fun q => leftover A (G q) q) ε := by
  -- The spectrum of `A` is nonnegative, so its integral is bounded by the squared norm of `A`.
  obtain ⟨int, total⟩ :=
    integral_hat_le link.2 (norm_overlapAt_le mem.1) (hat_overlapAt_nonneg mem.1 link)
  --> int : Integrable (fun k => (hat (overlapAt A A) k).re) volume
  --> total : ∫ (k : Space), (hat (overlapAt A A) k).re ≤ (2 * π) ^ 3 * ‖hsMatrix A‖ ^ 2
  simp only [leftover, Complex.add_re, crossSpectrum, Complex.re_ofReal_mul]
  --> ⊢ IsSpectralDensity (fun q => ν * (hat (overlapAt A A) q).re + ((starRingEnd ℂ) (G q) * (↑(structureFactor ‖q‖) * G q - 2 * transform (diagonal A) q)).re) ε
  refine h.isSpectralDensity h.structureOp mem.2.2 (by have := continuous_hat link.2; /-> this : Continuous (hat (overlapAt A A))  ⊢ Continuous fun q => ν * (hat (overlapAt A A) q).re -/ fun_prop)
    (int.const_mul ν) ?_
  --> ⊢ ∫ (q : Space), ν * (hat (overlapAt A A) q).re ≤ 4 * π / 3 * (ε ^ 2 + 2 * ⟪v, diagonal A⟫.re - ⟪v, Sea.structureOp v⟫.re)
  grw [integral_const_mul, ν_eq, total, ← norm_hsMatrix_le le, map_sub, norm_sub_rev,
    @norm_sub_sq ℂ, ← inner_self_eq_norm_sq (𝕜 := ℂ) (hsMatrix (excite v))]
  --> ⊢ 1 / (6 * π ^ 2) * ((2 * π) ^ 3 * ‖hsMatrix A‖ ^ 2) ≤ 4 * π / 3 * (RCLike.re ⟪hsMatrix (excite v), hsMatrix (excite v)⟫ - 2 * RCLike.re ⟪hsMatrix (excite v), hsMatrix A⟫ + ‖hsMatrix A‖ ^ 2 + 2 * ⟪v, diagonal A⟫.re - ⟪v, Sea.structureOp v⟫.re)
  simp only [inner_hsMatrix, isHS_excite, mem.1, hsInner_excites, hsInner_excite mem.1 mem.2.1,
    RCLike.re_to_complex]
  --> ⊢ … ≤ 4 * π / 3 * (⟪v, Sea.structureOp v⟫.re - 2 * ⟪v, diagonal A⟫.re + ‖hsMatrix A‖ ^ 2 + 2 * ⟪v, diagonal A⟫.re - ⟪v, Sea.structureOp v⟫.re)
  apply le_of_eq; /-> ⊢ 1 / (6 * π ^ 2) * ((2 * π) ^ 3 * ‖hsMatrix A‖ ^ 2) = 4 * π / 3 * (⟪v, Sea.structureOp v⟫.re - 2 * ⟪v, diagonal A⟫.re + ‖hsMatrix A‖ ^ 2 + 2 * ⟪v, diagonal A⟫.re - ⟪v, Sea.structureOp v⟫.re) -/ field

end HasTransform

end Jellium.Sharp.Sea

end

end Jellium.Upper.Sharp.Boson.Misfit

section Jellium.Upper.Sharp.Boson.Pairs

/-!
# The pairs that a dipole excites

A dipole kicks two seas, and so excites one particle-hole pair with the amplitude
`Γ (Z[u₀] + Z[u₁])`. We call this its `pairAmplitude`. The two seas can share one operator, because
the sum over the spin of a second dipole gives all four products of their amplitudes.

The term with one boson is the overlap of these amplitudes for two dipoles. If the second dipole is
a point, then the whole correlation is the density of the first one's pairs, less an exchange hole.
We need the dipoles to be *mild* (`IsMild`), so that their kicks can be inverted on the sea.

## Main statements

* `hat_oneBoson` and `hat_point` give the Fourier transforms of these two correlations.
* `isShortRange_mildSpace`: the pairs of all mild dipoles have common fibres.
-/

open MeasureTheory Finset Jellium.Math Jellium.Kick Jellium.Dipoles
open Jellium.Growth (ν ν_pos)
open scoped Shortcuts ComplexConjugate ComplexInnerProductSpace

noncomputable section

namespace Jellium.Sharp.Sea

section

variable (J : ℕ → Space → ℝ) (A : Dipole)

/-- The amplitude with which a dipole excites one pair, in either sea. -/
def pairAmplitude : Op := coherence J A • ∑ s ∈ range 2, amplitude 1 (dipoleKick (J s) A)

/-- The exchange hole `D[u₀] D[u₁] u₀ h h'` that a point charge sees around a dipole. Here `h` and
`h'` are the dressed holes at its two ends. -/
def exchangeHole : Orbital :=
  letI u s := dipoleKick (J s) A
  (seaDet 1 (u 0) * seaDet 1 (u 1)) •
    mulOp (u 0) (localOp (seaInverse 1 (u 0) (freeHole A.1)) (seaInverse 1 (u 0) (freeHole A.2)))

/-- The linear combinations of the pairs of mild dipoles. -/
def mildSpace : Submodule ℂ Op := .span ℂ (pairAmplitude J '' {A | IsMild J A})

end

variable {J : ℕ → Space → ℝ} {A B : Dipole} {u : Space → ℂ} {x y : Space} {d d' : ℝ}

/-- The value at `z` of the dressed hole of `y` is the entry `G (z, y)`. -/
theorem seaValue_seaInverse : seaValue (seaInverse 1 u (freeHole y)) = (green u · y) := by
  ext; /-> ⊢ seaValue ((seaInverse 1 u) (freeHole y)) x✝ = green u x✝ y -/ simp [green, seaValue, freeHole, smul_pairing, pairing_smul, pairing_fermiVec, mul_comm]

/-- A kick changes the density of the sea at `z` by the fraction `u z * G (z, z) - 1`. -/
theorem hasValues_diagonal_amplitude (hu : IsWeakKick 1 u) :
    HasValues (diagonal (amplitude 1 u)) fun z => u z * green u z z - 1 := by
  obtain ⟨hs, proj, -⟩ := inverse_in_sea hu
  --> hs : IsHS (seaInverse 1 u - 1);  proj : 𝐏 * (seaInverse 1 u - 1) = seaInverse 1 u - 1
  rw [diagonal_amplitude hu, ← proj]
  --> ⊢ HasValues ((mulOp u) (diagonal (𝐏 * (seaInverse 1 u - 1))) + kickVec u) fun z => u z * green u z z - 1
  refine (((hasValues_diagonal_proj (hs.mul_left _)).mul hu.memLp).add
    (hasValues_kickVec hu.1)).congr fun z => ?_
  --> z : Space  ⊢ u z * seaValue ((seaInverse 1 u - 1) (freeHole z)) z + (u z - 1) = u z * green u z z - 1
  simp [← congrFun seaValue_seaInverse, seaValue, norm_freeHole]
  --> ⊢ u z * (⟪freeHole z, (seaInverse 1 u) (freeHole z)⟫ - 1) + (u z - 1) = u z * ⟪freeHole z, (seaInverse 1 u) (freeHole z)⟫ - 1
  ring

theorem centred_up (d : ℝ) : centred (d • Dir.up) = upright d := by
  ext i <;> fin_cases i <;> simp [centred, upright, onAxis, Dir.up] <;> ring

/-- Some isometry swaps any given direction with the vertical. -/
theorem exists_swap_up (n : Dir) : ∃ U : Space ≃ₗᵢ[ℝ] Space, U Dir.up = n ∧ U n = Dir.up :=
  exists_isometry_pair (by simp) (by simp) (real_inner_comm ..)

theorem pairAmplitude_mem (h : IsMild J A) : pairAmplitude J A ∈ mildSpace J :=
  Submodule.subset_span ⟨A, h, rfl⟩

variable (hJ : ∀ s, IsPhase (J s))
include hJ

theorem isHS_pairAmplitude (A : Dipole) : IsHS (pairAmplitude J A) := by
  simpa [pairAmplitude, sum_range_succ] using
    ((isHS_amplitude ((hJ 0).isKick A)).add (isHS_amplitude ((hJ 1).isKick A))).smul (coherence J A)

/-- The pairs move rigidly with their dipole. -/
theorem transported_pairAmplitude (h : IsMild J A) (T : RigidMotion) :
    transported T (pairAmplitude J A) = pairAmplitude J (T A.1, T A.2) := by
  simp only [pairAmplitude, map_smul, map_sum, (correlation_motion hJ T A A).1,
    (hJ _).central.kick_motion]
  --> ⊢ coherence J A • ∑ x ∈ range 2, (transported T) (amplitude 1 (dipoleKick (J x) A)) = coherence J A • ∑ x ∈ range 2, amplitude 1 fun z => dipoleKick (J x) A ((AffineIsometryEquiv.symm T) z)
  exact congrArg _ (sum_congr rfl fun s hs => (isTransported_amplitude T (h.weak hJ hs).1).eq)

theorem transported_mem {Z : Op} (h : Z ∈ mildSpace J) (T : RigidMotion) :
    transported T Z ∈ mildSpace J := by
  refine Submodule.span_le (p := (mildSpace J).comap (transported T)).2 ?_ h
  --> ⊢ pairAmplitude J '' {A | IsMild J A} ⊆ ↑(Submodule.comap (transported T) (mildSpace J))
  rintro _ ⟨A, h, rfl⟩
  --> A : Dipole;  h : A ∈ {A | IsMild J A}
  --> ⊢ pairAmplitude J A ∈ ↑(Submodule.comap (transported T) (mildSpace J))
  simpa [transported_pairAmplitude hJ h] using pairAmplitude_mem ((isMild_motion hJ T A).2 h)

/-- If we turn a mild dipole about its centre, then it stays mild, and its pairs turn with it. -/
theorem turn_pairAmplitude (h : IsMild J (centred x)) (U : Space ≃ₗᵢ[ℝ] Space) (e : U x = y) :
    IsMild J (centred y) ∧ pairAmplitude J (centred y) =
      transported U.toAffineIsometryEquiv (pairAmplitude J (centred x)) := by
  rw [transported_pairAmplitude hJ h]
  --> ⊢ IsMild J (centred y) ∧ pairAmplitude J (centred y) = pairAmplitude J (U.toAffineIsometryEquiv (centred x).1, U.toAffineIsometryEquiv (centred x).2)
  simpa [← e, centred] using (isMild_motion hJ U.toAffineIsometryEquiv _).2 h

theorem isMild_centred (h : IsMild J (upright d)) (n : Dir) : IsMild J (centred (d • n)) :=
  (exists_swap_up n).elim fun U e => (turn_pairAmplitude hJ (centred_up d ▸ h) U (by simp [e])).1

/-- **One boson** is the overlap of the pairs of two dipoles. One of them is reversed, which
conjugates its kick. -/
theorem overlapAt_pairAmplitude (hA : IsMild J A) (hB : IsMild J B) :
    overlapAt (pairAmplitude J B) (pairAmplitude J A) =
      fun r => oneBoson J ((r, r) + A) B.swap := by
  ext r
  --> r : Space
  --> ⊢ overlapAt (pairAmplitude J B) (pairAmplitude J A) r = oneBoson J ((r, r) + A) (Prod.swap B)
  rw [overlapAt, transported_pairAmplitude hJ hA, (isSymmetric_oneBoson hJ).comm,
    show (r, r) + A = (translation r A.1, translation r A.2) from rfl, oneBoson, throughSeas,
    ite_eq_left ⟨(isMild_swap hJ B).2 hB, (isMild_motion hJ _ A).2 hA⟩, sum_comm]
  --> ⊢ ⟪hsMatrix (pairAmplitude J B), hsMatrix (pairAmplitude J ((translation r) A.1, (translation r) A.2))⟫ = coherence J (Prod.swap B) * coherence J ((translation r) A.1, (translation r) A.2) * ∑ y ∈ range 2, ∑ x ∈ range 2, sharedPair (dipoleKick (J x) (Prod.swap B)) (dipoleKick (J y) ((translation r) A.1, (translation r) A.2))
  have hs (s A) := isHS_amplitude ((hJ s).isKick A)
  --> hs : ∀ (s : ℕ) (A : Dipole), IsHS (amplitude 1 (dipoleKick (J s) A))
  simp only [(correlation_swap hJ B B).1, sharedPair, dipoleKick_swap, Complex.conj_conj,
    pairAmplitude, map_smul, inner_smul_left, inner_smul_right, mul_assoc, mul_left_comm (conj _)]
  --> ⊢ … * ((starRingEnd ℂ) (coherence J B) * ⟪hsMatrix (∑ s ∈ range 2, amplitude 1 (dipoleKick (J s) B)), hsMatrix (∑ s ∈ range 2, amplitude 1 (dipoleKick (J s) …))⟫) = coherence J ((translation r) A.1, (translation r) A.2) * ((starRingEnd ℂ) (coherence J B) * ∑ x ∈ range 2, ∑ x_1 ∈ range 2, hsInner (amplitude 1 fun z => dipoleKick (J x_1) B z) (amplitude 1 (dipoleKick (J x) ((translation r) A.1, (translation r) A.2))))
  simp only [map_sum, inner_sum, sum_inner, inner_hsMatrix (hs _ _) (hs _ _)]

/-- **The correlation of a dipole with a point** is the density of its pairs, less its exchange hole
`f`. This is Wick's theorem. All three functions are integrable. -/
theorem exists_density (h : IsMild J A) :
    ∃ f, HasValues (exchangeHole J A) f ∧ Integrable f ∧
      Integrable (fun z => correlation J A (z, z)) ∧
      HasValues (diagonal (pairAmplitude J A)) fun z => correlation J A (z, z) + f z := by
  obtain ⟨⟨own, -⟩, other, -⟩ :=
    And.intro (h.weak hJ (s := 0) (by simp)) (h.weak hJ (s := 1) (by simp))
  -- The exchange hole is integrable, as a product of two orbitals.
  --> own : IsWeakKick 1 (dipoleKick (J 0) A);  other : IsWeakKick 1 (dipoleKick (J 1) A)
  have hole (y) := hasValues_seaValue (seaInverse 1 (dipoleKick (J 0) A) (freeHole y))
  --> hole : ∀ (y : Space), HasValues (𝐏 ((seaInverse 1 (dipoleKick (J 0) A)) (freeHole y))) (seaValue ((seaInverse 1 (dipoleKick (J 0) A)) (freeHole y)))
  simp only [fermiProj_seaInverse own (proj_freeHole _)] at hole
  --> hole : ∀ (y : Space), HasValues … …
  rw [exchangeHole, localOp_apply]
  --> ⊢ ∃ f, HasValues ((seaDet 1 ((fun s => dipoleKick (J s) A) 0) * seaDet 1 ((fun s => dipoleKick (J s) A) 1)) • (mulOp ((fun s => dipoleKick (J s) A) 0)) ((mulOp (seaValue ((seaInverse 1 ((fun s => dipoleKick (J s) A) 0)) (freeHole A.2)))) ((seaInverse 1 ((fun s => dipoleKick (J s) A) 0)) (freeHole A.1)))) f ∧ …
  refine ⟨_, (((hole _).mul (memLp_seaValue _)).mul own.memLp).smul _,
    (((hole _).memLp.integrable_mul (hole _).memLp).mul_of_top_right own.memLp).const_mul _, ?_, ?_⟩
  --> ⊢ Integrable (fun z => correlation J A (z, z)) volume
  · simpa [(isSymmetric_correlation hJ).comm A] using
      (isCorrelation_correlation hJ).family.integrable (0, A)
  --> ⊢ HasValues (diagonal (pairAmplitude J A)) fun z => correlation J A (z, z) + … * … * (dipoleKick (J 0) A z * (seaValue … z * seaValue ((seaInverse 1 (dipoleKick (J 0) A)) (freeHole A.1)) z))
  rw [pairAmplitude, sum_range_succ, sum_range_one, map_smul, map_add, h.coherence_eq hJ]
  --> ⊢ HasValues ((ownEntry J A * (seaDet 1 (dipoleKick (J 0) A) * seaDet 1 (dipoleKick (J 1) A))) • (diagonal (amplitude 1 (dipoleKick (J 0) A)) + diagonal (amplitude 1 (dipoleKick (J 1) A)))) …
  refine (((hasValues_diagonal_amplitude own).add (hasValues_diagonal_amplitude other)).smul
    _).congr fun z => ?_
  -- A point gives no kick, so each minor is that of the dipole's kick alone.
  --> z : Space
  --> ⊢ ownEntry J A * … * (dipoleKick (J 0) A z * green (dipoleKick (J 0) A) z z - 1 + (dipoleKick (J 1) A z * green (dipoleKick (J 1) A) z z - 1)) = …
  have point (f) : dipoleKick f (z, z) = fun _ => 1 := by ext; /-> ⊢ dipoleKick f (z, z) x✝ = 1 -/ simp [dipoleKick, cis]
  --> point : ∀ (f : Space → ℝ), dipoleKick f (z, z) = fun x => 1
  have free : seaMoment 1 (fun _ => 1) ![z] ![z] = ν := by simp [seaMoment_one]
  --> free : seaMoment 1 (fun x => 1) ![z] ![z] = ↑ν
  have : (fermiKernel 1 0 : ℂ) ≠ 0 := mod_cast ν_pos.ne'
  simp [correlation, kickedConnected, kickedGamma₁, kickedGamma₂, bySpins, point, free, seaDet_one,
    seaMoment_eq_det_green, own, other, Matrix.det_fin_two, ownEntry, seaValue_seaInverse,
    green_comm own z A.1, dipoleKick.eq_1 _ A z]
  field

/-- The pairs of mild dipoles have integrable densities and overlaps, because the correlations that
they make up are integrable. -/
theorem isShortRange_mildSpace : IsShortRange (mildSpace J) := by
  refine .span (Set.forall_mem_image.2 fun B hB => ⟨⟨isHS_pairAmplitude hJ B, ?_, ?_⟩, ?_⟩)
  --> B : Dipole;  hB : B ∈ {A | IsMild J A}  ⊢ 𝐏 * pairAmplitude J B = 0
  · simp [pairAmplitude, mul_sum, proj_mul_amplitude]
  --> B : Dipole;  hB : B ∈ {A | IsMild J A}  ⊢ Integrable (diagonal (pairAmplitude J B)).toFun volume
  · obtain ⟨f, -, hf, int, is⟩ := exists_density hJ hB
    --> f : Space → ℂ;  hf : Integrable f volume;  int : Integrable (fun z => correlation J B (z, z)) volume
    --> is : HasValues (diagonal (pairAmplitude J B)) fun z => correlation J B (z, z) + f z
    exact is.integrable_iff.2 (int.add hf)
  --> B : Dipole;  hB : B ∈ {A | IsMild J A}
  --> ⊢ pairAmplitude J '' {A | IsMild J A} ⊆ ↑(shortRangeWith (pairAmplitude J B))
  · rintro _ ⟨A, hA, rfl⟩
    --> A : Dipole;  hA : A ∈ {A | IsMild J A}  ⊢ pairAmplitude J A ∈ ↑(shortRangeWith (pairAmplitude J B))
    have family := (isCorrelation_oneBoson hJ).family
    --> family : IsFamily fun p r => oneBoson J ((r, r) + p.1) p.2
    constructor <;> rw [overlapAt_pairAmplitude hJ hA hB]
    --> ⊢ Measurable fun r => oneBoson J ((r, r) + A) (Prod.swap B)
    exacts [(family.isBdd.comp (Prod.mk (A, B.swap))).measurable, family.integrable (A, B.swap)]

/-! ### In a fibre -/

/-- At the wave vector `q`, one boson is the inner product of the pairs of the two dipoles. -/
theorem hat_oneBoson (h : IsMild J (upright d)) (h' : IsMild J (upright d')) (n n' : Dir)
    (q : Space) :
    ν * hat (onShells (oneBoson J) d d' (n, -n')) q =
      crossSpectrum
        (pairAmplitude J (centred (d' • n'))) (pairAmplitude J (centred (d • n))) q := by
  rw [crossSpectrum, overlapAt_pairAmplitude hJ (isMild_centred hJ h n) (isMild_centred hJ h' n')]
  --> ⊢ … = ↑ν * hat (fun r => oneBoson J ((r, r) + centred (d • ↑n)) (Prod.swap (centred (d' • ↑n')))) q
  simp +unfoldPartialApp [onShells, centred]

/-- We may turn the momentum instead of the dipole: the axis `n` has the same density wave along the
vertical as the upright dipole has along `n`. -/
theorem transform_pairAmplitude (h : IsMild J (upright d)) (n : Dir) (k : ℝ) :
    transform (diagonal (pairAmplitude J (centred (d • n)))) (k • Dir.up) =
      transform (diagonal (pairAmplitude J (upright d))) (k • n) := by
  obtain ⟨U, e, e'⟩ := exists_swap_up n
  --> U : Space ≃ₗᵢ[ℝ] Space;  e : U ↑Dir.up = ↑n;  e' : U ↑n = ↑Dir.up
  rw [(turn_pairAmplitude hJ (centred_up d ▸ h) U (by simp [e])).2,
    diagonal_transported (isHS_pairAmplitude hJ _), centred_up, ← e', ← map_smul,
    transform_transport]

/-- A point charge sees the transition density of a dipole, less its exchange hole. -/
theorem hat_point (h : IsMild J (upright d)) (n : Dir) (x : Space) (k : ℝ) :
    ν * hat (onShells (correlation J) d 0 (n, x)) (k • Dir.up) =
      transform (diagonal (pairAmplitude J (upright d))) (k • n) -
        transform (exchangeHole J (upright d)) (k • n) := by
  obtain ⟨⟨U, e, e'⟩, f, is, hf, int, is'⟩ := And.intro (exists_swap_up n) (exists_density hJ h)
  --> U : Space ≃ₗᵢ[ℝ] Space;  e : U ↑Dir.up = ↑n;  e' : U ↑n = ↑Dir.up;  f : Space → ℂ
  --> is : HasValues (exchangeHole J (upright d)) f;  hf : Integrable f volume
  --> int : Integrable (fun z => correlation J (upright d) (z, z)) volume
  --> is' : HasValues (diagonal (pairAmplitude J (upright d))) fun z => correlation J (upright d) (z, z) + f z
  rw [is.transform_eq, is'.transform_eq, hat_add int hf, mul_add, add_sub_cancel_right,
    ← hat_comp_neg, ← e', ← map_smul, ← hat_comp_isometry]
  --> ⊢ ↑ν * hat (onShells (correlation J) d 0 (↑n, x) ∘ ⇑U) (k • ↑n) = ↑ν * hat (fun x => correlation J (upright d) (-x, -x)) (k • ↑n)
  congr 2; ext r
  --> r : Space  ⊢ (onShells (correlation J) d 0 (↑n, x) ∘ ⇑U) r = correlation J (upright d) (-r, -r)
  refine .trans ?_ (correlation_motion hJ ((translation r).trans U.toAffineIsometryEquiv) _ _).2
  --> ⊢ … = correlation J ((AffineIsometryEquiv.trans (translation r) U.toAffineIsometryEquiv) (upright d).1, (AffineIsometryEquiv.trans (translation r) U.toAffineIsometryEquiv) (upright d).2) ((AffineIsometryEquiv.trans (translation r) U.toAffineIsometryEquiv) (-r, -r).1, (AffineIsometryEquiv.trans (translation r) U.toAffineIsometryEquiv) (-r, -r).2)
  simp [onShells, ← centred_up, centred, e]

end Jellium.Sharp.Sea

end

end Jellium.Upper.Sharp.Boson.Pairs

section Jellium.Upper.Sharp.Boson.Bound

/-!
# The energy of the terms that need no grid

In each fibre, the moved electrons add a vector `V` to the density wave `e` of those that stay.
Apart from their exchange holes, this changes the structure factor from `S₀ = ‖e‖²` to `‖e + V‖²`.
For local fields `V` is a multiple `c e`, which we can compute (`carried`). In general there is a
rest `R`, and

    ‖e + V‖² = S₀ |1 + c|² + 2 Re ⟪(1 + c) e, R⟫ + ‖R‖².

The rest is a sum of charges times errors, and those are spread over the momenta in an unknown way.
So at the wave number `k` we separate the two factors by Young's inequality,

    2 |charge| |error| ≤ μ |charge|² / k² + k² |error|² / μ.

We call the weight `μ` a *price*, and the first term a *toll*. The tolls can be computed. Thanks to
its factor `k²`, the last term integrates to the known norm of the error.

With a brake, each dipole has a second source, which adds a second vector `V'`. The square becomes a
positive form in `e + V` and `V'`, with the three weights `w`. We still speak of the structure
factor. Each source has its own prices, and the argument is the same.

## Main statements

* `IsCovered.structureChange_le`: the bound at one wave number.
* `energy_le_of_models`: the bound on the energy, for any local fields and any prices.
-/

open MeasureTheory Real Finset Numerics Jellium.Math Jellium.Kick Jellium.Dipoles
open Jellium.Growth (ν ν_eq)
open scoped Shortcuts ComplexConjugate ComplexInnerProductSpace

noncomputable section

namespace Jellium.Sharp.Sea

/-! ### Integrals over the wave number -/

/-- `f` is integrable over the positive wave numbers, and has the integral `a`. -/
structure HasIntegralIoi (f : ℝ → ℝ) (a : ℝ) : Prop where
  integrable : IntegrableOn f (Set.Ioi 0)
  eq : ∫ k in Set.Ioi 0, f k = a

namespace HasIntegralIoi

variable {f g : ℝ → ℝ} {a b : ℝ}

theorem congr (h : HasIntegralIoi f a) (e : Set.EqOn f g (Set.Ioi 0)) : HasIntegralIoi g a :=
  ⟨h.integrable.congr_fun e measurableSet_Ioi,
    (setIntegral_congr_fun measurableSet_Ioi e).symm.trans h.eq⟩

theorem add (h : HasIntegralIoi f a) (h' : HasIntegralIoi g b) :
    HasIntegralIoi (fun k => f k + g k) (a + b) :=
  ⟨h.integrable.add h'.integrable, by rw [integral_add h.integrable h'.integrable, h.eq, h'.eq]⟩

theorem const_mul (h : HasIntegralIoi f a) (c : ℝ) : HasIntegralIoi (c * f ·) (c * a) :=
  ⟨h.integrable.const_mul c, by rw [integral_const_mul, h.eq]⟩

theorem sum {F : ℕ → ℝ → ℝ} {A : ℕ → ℝ} {s : Finset ℕ} (h : ∀ i ∈ s, HasIntegralIoi (F i) (A i)) :
    HasIntegralIoi (∑ i ∈ s, F i ·) (∑ i ∈ s, A i) :=
  ⟨integrable_finsetSum s (h · · |>.1),
    (integral_finsetSum s (h · · |>.1)).trans (sum_congr rfl (h · · |>.2))⟩

theorem le (h : HasIntegralIoi f a) (h' : HasIntegralIoi g b)
    (le : ∀ᵐ k, 0 < k → f k ≤ g k) : a ≤ b :=
  h.eq ▸ h'.eq ▸ setIntegral_mono_on_ae h.integrable h'.integrable measurableSet_Ioi le

end HasIntegralIoi

/-- An isotropic Coulomb energy is an integral over the wave vectors along the vertical. The area of
each sphere cancels the `1 / k²` of the potential, and leaves the factor `2 / π = 12 π ν`. -/
theorem hasIntegralIoi_coupling {ρ ρ' : Charge} {f : Space × Space → Space → ℂ} (h : ρ.Bdd)
    (h' : ρ'.Bdd) (hf : IsFamily f) (iso : IsIsotropic f)
    (turn : ∀ (U : Space ≃ₗᵢ[ℝ] Space) n q, ρ (U n) (U q) = ρ n q ∧ ρ' (U n) (U q) = ρ' n q)
    (real : ∀ n q, conj (ρ' n q) = ρ' n q) :
    HasIntegralIoi (fun k =>
        12 * π * (∫ n, ρ n (k • Dir.up) *
          ∫ n', conj (ρ' n' (k • Dir.up)) * (ν * hat (f (n, -n')) (k • Dir.up)) ∂𝕊 ∂𝕊).re)
      (coupling ρ ρ' f).re := by
  -- Write the energy as an integral over all wave vectors, in polar coordinates.
  obtain ⟨int, e⟩ := coupling_eq_crossPower h h'
    (fun n q => (turn (.neg ℝ) n q).2.trans (real n q).symm) hf
  --> int : Integrable (fun q => ↑(coulombHat q) * crossPower ρ ρ' (fun p => f (p.1, -p.2)) q) volume
  --> e : coupling ρ ρ' f = ↑((2 * π) ^ 3)⁻¹ * ∫ (q : Space), ↑(coulombHat q) * crossPower ρ ρ' (fun p => f (p.1, -p.2)) q
  obtain ⟨int, polar⟩ := overLengths_eq (int.const_mul (((2 * π) ^ 3)⁻¹ : ℝ)) fun _ _ => rfl
  --> int : HasLengths fun x => (∫ (n : Dir), ↑((2 * π) ^ 3)⁻¹ * (↑(coulombHat (x • ↑n)) * crossPower ρ ρ' (fun p => f (p.1, -p.2)) (x • ↑n)) ∂𝕊).re
  --> polar : (∫ (x : Space), ↑((2 * π) ^ 3)⁻¹ * (↑(coulombHat x) * crossPower ρ ρ' (fun p => f (p.1, -p.2)) x)).re = overLengths fun x => (∫ (n : Dir), ↑((2 * π) ^ 3)⁻¹ * (↑(coulombHat (x • ↑n)) * crossPower ρ ρ' (fun p => f (p.1, -p.2)) (x • ↑n)) ∂𝕊).re
  rw [e, ← integral_const_mul, polar]
  --> ⊢ HasIntegralIoi … (overLengths fun x => (∫ (n : Dir), ↑((2 * π) ^ 3)⁻¹ * (↑(coulombHat (x • ↑n)) * crossPower ρ ρ' (fun p => f (p.1, -p.2)) (x • ↑n)) ∂𝕊).re)
  refine .congr ⟨int, rfl⟩ fun k (hk : 0 < k) => ?_
  --> k : ℝ;  hk : 0 < k
  --> ⊢ 4 * π * k ^ 2 * (fun x => …) k = 12 * π * (∫ (n : Dir), ρ (↑n) (k • ↑Dir.up) * ∫ (n' : Dir), (starRingEnd ℂ) (ρ' (↑n') (k • ↑Dir.up)) * (↑ν * hat (f (↑n, -↑n')) (k • ↑Dir.up)) ∂𝕊 ∂𝕊).re
  simp only [coulombHat, Dir.norm_smul, integral_const_mul, crossPower,
    integral_prod _
      (integrable_of_isBdd ((hf.comp fun p : Space × Space => (p.1, -p.2)).isBdd_power h h' _))]
  -- After the mean over both axes, all directions of the wave vector are alike.
  --> ⊢ 4 * π * k ^ 2 * (↑((2 * π) ^ 3)⁻¹ * (↑(4 * π / |k| ^ 2) * ∫ (a : Dir), ∫ (x : Dir), ∫ (y : Dir), ρ (↑x) (k • ↑a) * (starRingEnd ℂ) (ρ' (↑y) (k • ↑a)) * hat (f (↑x, -↑y)) (k • ↑a) ∂𝕊 ∂𝕊 ∂𝕊)).re = …
  rw [mean_eq_up (G := fun m n n' => ρ n (k • m) * conj (ρ' n' (k • m)) * hat (f (n, -n')) (k • m))
    fun U _ _ _ => by
      --> U : Space ≃ₗᵢ[ℝ] Space;  x✝² x✝¹ x✝ : Space
      --> ⊢ ρ (U x✝¹) (k • U x✝²) * (starRingEnd ℂ) (ρ' (U x✝) (k • U x✝²)) * hat (f (U x✝¹, -U x✝)) (k • U x✝²) = ρ x✝¹ (k • x✝²) * (starRingEnd ℂ) (ρ' x✝ (k • x✝²)) * hat (f (x✝¹, -x✝)) (k • x✝²)
      simp only [← map_smul U, ← map_neg U, turn, ← hat_comp_isometry, Function.comp_def, iso U]]
  --> ⊢ 4 * π * k ^ 2 * (↑((2 * π) ^ 3)⁻¹ * (↑(4 * π / |k| ^ 2) * ∫ (n : Dir), ∫ (n' : Dir), ρ (↑n) (k • ↑Dir.up) * … * hat (f (↑n, -↑n')) (k • ↑Dir.up) ∂𝕊 ∂𝕊)).re = 12 * π * (∫ (n : Dir), ρ (↑n) (k • ↑Dir.up) * ∫ (n' : Dir), (starRingEnd ℂ) (ρ' (↑n') (k • ↑Dir.up)) * … ∂𝕊 ∂𝕊).re
  simp only [mul_assoc, mul_left_comm _ (ν : ℂ), integral_const_mul, Complex.re_ofReal_mul, sq_abs]
  --> ⊢ 4 * (π * (k ^ 2 * (((2 * π) ^ 3)⁻¹ * (4 * π / k ^ 2 * (∫ (n : Dir), ρ (↑n) (k • ↑Dir.up) * ∫ (a : Dir), (starRingEnd ℂ) (ρ' (↑a) (k • ↑Dir.up)) * hat (f (↑n, -↑a)) (k • ↑Dir.up) ∂𝕊 ∂𝕊).re)))) = 12 * (π * (ν * (∫ (a : Dir), ρ (↑a) (k • ↑Dir.up) * ∫ (a_1 : Dir), (starRingEnd ℂ) (ρ' (↑a_1) (k • ↑Dir.up)) * hat (f (↑a, -↑a_1)) (k • ↑Dir.up) ∂𝕊 ∂𝕊).re))
  rw [ν_eq]; /-> ⊢ … = 12 * (π * (1 / (6 * π ^ 2) * …)) -/ field

/-! ### The errors of one shell -/

/-- The local fields with the transforms `G` and `X` imitate the pairs and the exchange hole of the
upright dipole of length `d`. Their errors `ε` are of four *kinds*: the even (0) and odd (1) parts
of the pairs, the density of the pairs (2), and the hole (3). -/
structure IsModel (J : ℕ → Space → ℝ) (d : ℝ) (G X : Space → ℂ) (ε : ℕ → ℝ) : Prop where
  mild : IsMild J (upright d)
  field : ∃ v, HasTransform v G ∧ ‖diagonal (pairAmplitude J (upright d) - excite v)‖ ≤ ε 2 ∧
    ∀ p < 2, HSLe (parityPart p (pairAmplitude J (upright d) - excite v)) (ε p)
  hole : ∃ v, HasTransform v X ∧ ‖exchangeHole J (upright d) - v‖ ≤ ε 3

/-- The spectral density at `q` of one kind of error in `IsModel`. -/
def misfit (J : ℕ → Space → ℝ) (d : ℝ) (G X : Space → ℂ) (kind : ℕ) (q : Space) : ℝ :=
  letI Z := pairAmplitude J (upright d)
  if kind < 2 then leftover (parityPart kind Z) (2⁻¹ * (G q + (-1) ^ kind * G (-q))) q
  else if kind = 2 then ‖transform (diagonal Z) q - structureFactor ‖q‖ * G q‖ ^ 2
  else ‖transform (exchangeHole J (upright d)) q - X q‖ ^ 2

/-- That part of a charge which meets an error of this kind: its even or its odd part for the pairs,
and otherwise all of it. -/
def exposed (kind : ℕ) (ρ : Dir → ℂ) : Dir → ℂ := if kind < 2 then axisPart kind ρ else ρ

theorem parityPart_eq (p : ℕ) (Z : Op) :
    parityPart p Z = (2⁻¹ : ℂ) •
      (Z + (-1 : ℂ) ^ p • transported (LinearIsometryEquiv.neg ℝ).toAffineIsometryEquiv Z) := by
  rw [parityPart, transported_apply, inversion]; /-> ⊢ 2⁻¹ • (Z + (-1) ^ p • (transport … * Z * transport (LinearIsometryEquiv.neg ℝ).toAffineIsometryEquiv)) = 2⁻¹ • (Z + (-1) ^ p • (transport (LinearIsometryEquiv.neg ℝ).toAffineIsometryEquiv * Z * transport (LinearIsometryEquiv.neg ℝ).toAffineIsometryEquiv.symm)) -/ congr

variable {J : ℕ → Space → ℝ} (hJ : ∀ s, IsPhase (J s)) {k : ℝ} {H : Type} [NormedAddCommGroup H]
  [InnerProductSpace ℂ H] {φ : Op →ₗ[ℂ] H} {e : H}

namespace IsModel

variable {d : ℝ} {G X : Space → ℂ} {ε μ : ℕ → ℝ} (h : IsModel J d G X ε)
include hJ h

theorem parityPart_mem (p : ℕ) : parityPart p (pairAmplitude J (upright d)) ∈ mildSpace J :=
  parityPart_eq p _ ▸ Submodule.smul_mem _ _ (add_mem (pairAmplitude_mem h.mild)
    (Submodule.smul_mem _ _ (transported_mem hJ (pairAmplitude_mem h.mild) _)))

/-- Each misfit is a spectral density for its error. -/
theorem isSpectralDensity (kind : ℕ) (lt : kind < 4) :
    IsSpectralDensity (misfit J d G X kind) (ε kind) := by
  obtain ⟨mild, ⟨v, hv, density, parts⟩, w, hw, hole⟩ := id h
  --> mild : IsMild J (upright d);  v : Orbital;  hv : HasTransform v G
  --> density : ‖diagonal (pairAmplitude J (upright d) - excite v)‖ ≤ ε 2
  --> parts : ∀ p < 2, HSLe (parityPart p (pairAmplitude J (upright d) - excite v)) (ε p);  w : Orbital
  --> hw : HasTransform w X;  hole : ‖exchangeHole J (upright d) - w‖ ≤ ε 3
  unfold misfit
  --> ⊢ IsSpectralDensity (fun q => if kind < 2 then leftover (parityPart kind (pairAmplitude J (upright d))) (2⁻¹ * (G q + (-1) ^ kind * G (-q))) q else if kind = 2 then ‖transform (diagonal (pairAmplitude J (upright d))) q - ↑(structureFactor ‖q‖) * G q‖ ^ 2 else ‖transform (exchangeHole J (upright d)) q - X q‖ ^ 2) (ε kind)
  split_ifs with low two
  --> low : kind < 2  ⊢ IsSpectralDensity (fun q => …) (ε kind)
  · have mem := h.parityPart_mem hJ kind
    --> mem : parityPart kind (pairAmplitude J (upright d)) ∈ mildSpace J
    obtain ⟨pair, links⟩ := isShortRange_mildSpace hJ _ mem
    --> pair : parityPart kind (pairAmplitude J (upright d)) ∈ pairSpace
    --> links : ↑(mildSpace J) ⊆ ↑(shortRangeWith (parityPart kind (pairAmplitude J (upright d))))
    refine ((hv.add (hv.inversion.smul _)).smul _).isSpectralDensity_leftover pair (links mem)
      ((parts kind low).congr ?_)
    --> ⊢ parityPart kind (pairAmplitude J (upright d) - excite v) = parityPart kind (pairAmplitude J (upright d)) - excite (2⁻¹ • (v + (-1) ^ kind • inversion v))
    simp only [parityPart, map_smul, map_add, excite_inversion, mul_sub, sub_mul]
    --> ⊢ 2⁻¹ • (pairAmplitude J (upright d) - excite v + (-1) ^ kind • (inversion * pairAmplitude J (upright d) * inversion - inversion * excite v * inversion)) = 2⁻¹ • (pairAmplitude J (upright d) + (-1) ^ kind • (inversion * pairAmplitude J (upright d) * inversion)) - 2⁻¹ • (excite v + (-1) ^ kind • (inversion * excite v * inversion))
    module
  --> low : ¬kind < 2;  two : kind = 2  ⊢ IsSpectralDensity (fun q => …) (ε kind)
  · exact hv.structureOp.isSpectralDensity_sub
      (isShortRange_mildSpace hJ _ (pairAmplitude_mem mild)).1.2.2
      (by rwa [two, ← diagonal_excite, ← map_sub])
  --> low : ¬kind < 2;  two : ¬kind = 2
  --> ⊢ IsSpectralDensity (fun q => ‖transform (exchangeHole J (upright d)) q - X q‖ ^ 2) (ε kind)
  · obtain ⟨f, is, int, -⟩ := exists_density hJ mild
    --> f : Space → ℂ;  is : HasValues (exchangeHole J (upright d)) f;  int : Integrable f volume
    exact hw.isSpectralDensity_sub (is.integrable_iff.2 int) (by rwa [show kind = 3 by omega])

variable (fibre : IsFibre (mildSpace J) (k • Dir.up) φ e)
include fibre

/-- The misfit of a tilted dipole is that of the upright one, at a tilted momentum. -/
theorem norm_part_sq {p : ℕ} (hp : p < 2) (n : Dir) :
    ‖axisPart p (fun n => φ (pairAmplitude J (centred (d • n))) - G (k • n) • e) n‖ ^ 2 =
      misfit J d G X p (k • n) := by
  obtain ⟨⟨U, up, back⟩, mem⟩ := And.intro (exists_swap_up n) (h.parityPart_mem hJ p)
  --> mem : parityPart p (pairAmplitude J (upright d)) ∈ mildSpace J;  U : Space ≃ₗᵢ[ℝ] Space
  --> up : U ↑Dir.up = ↑n;  back : U ↑n = ↑Dir.up
  have mild := centred_up d ▸ h.mild
  --> mild : IsMild J (centred (d • ↑Dir.up))
  obtain ⟨mild', reversed⟩ := turn_pairAmplitude hJ mild (.neg ℝ) rfl
  --> mild' : IsMild J (centred ((LinearIsometryEquiv.neg ℝ) (d • ↑Dir.up)))
  --> reversed : pairAmplitude J (centred ((LinearIsometryEquiv.neg ℝ) (d • ↑Dir.up))) = (transported (LinearIsometryEquiv.neg ℝ).toAffineIsometryEquiv) (pairAmplitude J (centred (d • ↑Dir.up)))
  rw [misfit, ite_eq_left hp, ← leftover_transported (isShortRange_mildSpace hJ _ mem).1.1 U,
    map_smul U, back, ← fibre.norm_sq (transported_mem hJ mem _), parityPart_eq, ← centred_up,
    ← reversed]
  --> ⊢ … = ‖φ ((transported U.toAffineIsometryEquiv) (2⁻¹ • (pairAmplitude J (centred (d • ↑Dir.up)) + (-1) ^ p • pairAmplitude J (centred ((LinearIsometryEquiv.neg ℝ) (d • ↑Dir.up)))))) - (2⁻¹ * (G (k • ↑n) + (-1) ^ p * G (-(k • ↑n)))) • e‖ ^ 2
  simp only [map_smul (transported _), map_add, ← (turn_pairAmplitude hJ mild U rfl).2,
    ← (turn_pairAmplitude hJ mild' U rfl).2]
  --> ⊢ … = ‖φ (2⁻¹ • (pairAmplitude J (centred (U (d • ↑Dir.up))) + (-1) ^ p • pairAmplitude J (centred (U …)))) - …‖ ^ 2
  congr 2; simp [axisPart, up]; /-> ⊢ 2⁻¹ • (… - G (k • ↑n) • e) + 2⁻¹ • (-1) ^ p • (φ (pairAmplitude J (centred (-(d • ↑n)))) - G (-(k • ↑n)) • e) = 2⁻¹ • φ (pairAmplitude J (centred (d • ↑n))) + 2⁻¹ • (-1) ^ p • φ (pairAmplitude J (centred (-(d • ↑n)))) - … -/ module

/-- Young's inequality for what the model misses of one shell, with any weights `μ`. The local field
leaves the rest `R` of the shell's vector `V`, and we test that against any vector `w` and any
multiple `c` of the density wave. The factor `m` multiplies the error of the exchange hole. -/
theorem rest_le (hk : 0 < k) (hμ : ∀ kind < 4, 0 < μ kind) {ρ : Dir → ℂ} (hρ : Continuous ρ) {V : H}
    (hV : HasMean ρ (fun n => φ (pairAmplitude J (centred (d • n)))) V) (w : H) (c : ℂ) (m : ℝ) :
    letI R := V - (∫ n, ρ n * G (k • n) ∂𝕊) • e
    2 * (⟪w, R⟫ + conj c * ⟪e, R⟫ +
        m * ((∫ n, ρ n * X (k • n) ∂𝕊) - ⟪e, V⟫ +
          ∫ n, ρ n * (ν * hat (onShells (correlation J) d 0 (n, 0)) (k • Dir.up)) ∂𝕊)).re ≤
      ∑ kind ∈ range 4, ((if kind < 2 then ‖w‖ else if kind = 2 then ‖c‖ else ‖(m : ℂ)‖) ^ 2 *
          (μ kind * axisMeanSq (exposed kind ρ)) +
        (∫ n, misfit J d G X kind (k • n) ∂𝕊) / μ kind) := by
  obtain ⟨mild, ⟨v, hv, -⟩, v', hv', -⟩ := id h
  --> mild : IsMild J (upright d);  v : Orbital;  hv : HasTransform v G;  v' : Orbital
  --> hv' : HasTransform v' X
  obtain ⟨f, is, int, -⟩ := exists_density hJ mild
  --> f : Space → ℂ;  is : HasValues (exchangeHole J (upright d)) f;  int : Integrable f volume
  have sphere : Continuous fun n : Dir => k • n.1 := by fun_prop
  have hH := (continuous_transform (is.integrable_iff.2 int)).comp' sphere
  --> hH : Continuous fun x => transform (exchangeHole J (upright d)) (k • ↑x)
  have hM :=
    (continuous_transform (isShortRange_mildSpace hJ _ (pairAmplitude_mem mild)).1.2.2).comp' sphere
  -- `R` is the mean of the charge times the error. We bound it, its density, and the hole.
  --> hM : Continuous fun x => transform (diagonal (pairAmplitude J (upright d))) (k • ↑x)
  have hR := hV.sub_smul hρ (hv.continuous hk) e
  --> hR : HasMean ρ (fun n => φ (pairAmplitude J (centred (d • ↑n))) - G (k • ↑n) • e) (V - (∫ (n : Dir), ρ n * G (k • ↑n) ∂𝕊) • e)
  have flat := hR.two_mul_re_le hρ
    (fun p hp => ⟨hμ p (by omega), by
      --> p : ℕ;  hp : p < 2
      --> ⊢ Continuous fun x => ‖axisPart p (fun n => φ (pairAmplitude J (centred (d • ↑n))) - G (k • ↑n) • e) x‖ ^ 2
      simpa only [h.norm_part_sq hJ fibre hp] using
        (h.isSpectralDensity hJ p (by omega)).continuous hk⟩) w
  --> flat : 2 * ⟪w, V - (∫ (n : Dir), ρ n * G (k • ↑n) ∂𝕊) • e⟫.re ≤ ∑ p ∈ range 2, (‖w‖ ^ 2 * (μ p * axisMeanSq (axisPart p ρ)) + axisMeanSq (axisPart p fun n => φ (pairAmplitude J (centred (d • ↑n))) - G (k • ↑n) • e) / μ p)
  have density := two_mul_re_mean_le (hμ 2 (by simp)) hρ
    (hM.fun_sub (hv.structureOp.continuous hk)) c
  --> density : 2 * ((starRingEnd ℂ) c * ∫ (n : Dir), ρ n * (transform (diagonal (pairAmplitude J (upright d))) (k • ↑n) - ↑(structureFactor ‖k • ↑n‖) * G (k • ↑n)) ∂𝕊).re ≤ ‖c‖ ^ 2 * (μ 2 * axisMeanSq ρ) + (axisMeanSq fun i => transform (diagonal (pairAmplitude J (upright d))) (k • ↑i) - ↑(structureFactor ‖k • ↑i‖) * G (k • ↑i)) / μ 2
  have hole := two_mul_re_mean_le (hμ 3 (by simp)) hρ (hH.fun_sub (hv'.continuous hk)) (-m)
  -- The three estimates add up to the claim.
  --> hole : 2 * ((starRingEnd ℂ) (-↑m) * ∫ (n : Dir), ρ n * (transform (exchangeHole J (upright d)) (k • ↑n) - X (k • ↑n)) ∂𝕊).re ≤ ‖-↑m‖ ^ 2 * (μ 3 * axisMeanSq ρ) + (axisMeanSq fun i => transform (exchangeHole J (upright d)) (k • ↑i) - X (k • ↑i)) / μ 3
  have int {F} (hF : Continuous F) := integrable_dir (hρ.fun_mul hF)
  --> int : ∀ {F : Dir → ℂ}, Continuous F → Integrable (fun i => ρ i * F i) 𝕊
  rw [← (hR e).2, ← (hV e).2]
  --> ⊢ 2 * (… + (starRingEnd ℂ) c * ∫ (n : Dir), ρ n * ⟪e, (fun n => φ (pairAmplitude J (centred (d • ↑n))) - G (k • ↑n) • e) n⟫ ∂𝕊 + ↑m * (∫ (n : Dir), ρ n * X (k • ↑n) ∂𝕊 - ∫ (n : Dir), ρ n * ⟪e, (fun n => φ (pairAmplitude J (centred (d • ↑n)))) n⟫ ∂𝕊 + …)).re ≤ …
  simp only [hat_point hJ mild, inner_sub_right e, inner_smul_right e, fibre.wave, mul_comm (G _),
    fibre.density _ (pairAmplitude_mem (isMild_centred hJ mild _)), transform_pairAmplitude hJ mild]
  simp (disch := omega) only [sum_range_succ, sum_range_zero, axisMeanSq, h.norm_part_sq hJ fibre,
    misfit, exposed, ite_eq_left, ite_eq_right, ite_true, Dir.norm_smul, mul_sub (ρ _), map_neg,
    Complex.conj_ofReal, integral_sub (int hM) (int hH),
    integral_sub (int hH) (int (hv'.continuous hk)), neg_mul, norm_neg, Complex.re_ofReal_mul,
    Complex.add_re, Complex.sub_re, Complex.neg_re] at flat density hole ⊢
  --> flat : … ≤ 0 + (‖w‖ ^ 2 * (μ 0 * ∫ (n : Dir), ‖axisPart 0 ρ n‖ ^ 2 ∂𝕊) + (∫ (n : Dir), leftover (parityPart 0 (pairAmplitude J (upright d))) (2⁻¹ * (G (k • ↑n) + (-1) ^ 0 * G (-(k • ↑n)))) (k • ↑n) ∂𝕊) / μ 0) + (‖w‖ ^ 2 * (μ 1 * ∫ (n : Dir), ‖axisPart 1 ρ n‖ ^ 2 ∂𝕊) + (∫ (n : Dir), leftover (parityPart 1 (pairAmplitude J (upright d))) (2⁻¹ * (G (k • ↑n) + (-1) ^ 1 * G (-(k • ↑n)))) (k • ↑n) ∂𝕊) / μ 1)
  --> density : 2 * ((starRingEnd ℂ) c * ∫ (n : Dir), ρ n * … - ρ n * (↑(structureFactor |k|) * G (k • ↑n)) ∂𝕊).re ≤ ‖c‖ ^ 2 * (μ 2 * ∫ (n : Dir), ‖ρ n‖ ^ 2 ∂𝕊) + (∫ (n : Dir), ‖transform … (k • ↑n) - ↑(structureFactor |k|) * G (k • ↑n)‖ ^ 2 ∂𝕊) / μ 2
  --> hole : 2 * -(m * ((∫ (a : Dir), ρ a * transform (exchangeHole J (upright d)) (k • ↑a) ∂𝕊).re - (∫ (a : Dir), ρ a * X (k • ↑a) ∂𝕊).re)) ≤ ‖↑m‖ ^ 2 * (μ 3 * ∫ (n : Dir), ‖ρ n‖ ^ 2 ∂𝕊) + (∫ (n : Dir), ‖… - X (k • ↑n)‖ ^ 2 ∂𝕊) / μ 3
  --> ⊢ (long)
  linarith

end IsModel

/-! ### All shells -/

variable (ρ : ℕ → ℕ → Charge) (w : ℕ → ℝ → ℝ) {G X : ℕ → Space → ℂ} {ε : ℕ → ℕ → ℝ}
  {μ : ℕ → ℕ → ℕ → ℝ}

/-- Source `i` of shell `a` times its volume, for the axis `n` and a vertical wave vector of length
`k`. -/
def shellCharge (i a : ℕ) (k : ℝ) (n : Dir) : ℂ := shell_volume a * ρ a i n (k • Dir.up)

/-- The amplitude of the wave of source `i` that the moved electrons carry at the wave number `k`,
if the dipole of shell `a` has the field `G a`. -/
def carried (i : ℕ) (G : ℕ → Space → ℂ) (k : ℝ) : ℂ :=
  ∑ a ∈ range shell_count, ∫ n, shellCharge ρ i a k n * G a (k • n) ∂𝕊

/-- The sources' side of Young's inequality for one kind of error, at the wave number `k`, if they
have the prices `μ`. -/
def toll (μ : ℕ → ℕ → ℕ → ℝ) (kind : ℕ) (k : ℝ) : ℝ :=
  ∑ i ∈ range 2, w (2 * i) k *
    ∑ a ∈ range shell_count, μ i a kind / k ^ 2 * axisMeanSq (exposed kind (shellCharge ρ i a k))

/-- At the wave number `k`, the model and its tolls raise the structure factor by at most `b`. The
tolls for the pairs multiply the unknown `‖R‖²`, which can absorb them if they are at most 1. -/
def IsCovered (G X : ℕ → Space → ℂ) (μ : ℕ → ℕ → ℕ → ℝ) (k b : ℝ) : Prop :=
  toll ρ w μ 0 k + toll ρ w μ 1 k ≤ 1 ∧
  (structureFactor k + toll ρ w μ 2 k) * metricSq (w · k) (1 + carried ρ 0 G k) (carried ρ 1 G k) +
    w 0 k * toll ρ w μ 3 k -
    (w 0 k * (1 + 2 * (carried ρ 0 X k).re) + 2 * w 1 k * (carried ρ 1 X k).re) +
    (1 - structureFactor k) ≤ b

/-- What the weights, the three-point term and one boson truly add to the structure factor. -/
def structureChange (J : ℕ → Space → ℝ) (k : ℝ) : ℝ :=
  letI wave Γ a d (n n' : Space) := ν * hat (onShells Γ (shell_length a) d (n, n')) (k • Dir.up)
  (w 0 k - 1) * (structureFactor k - 1) +
    ∑ i ∈ range 2, (2 * w i k *
        (∑ a ∈ range shell_count, ∫ n, shellCharge ρ i a k n * wave (correlation J) a 0 n 0 ∂𝕊).re +
      ∑ j ∈ range 2, w (i + j) k * (∑ a ∈ range shell_count, ∑ b ∈ range shell_count, ∫ n,
        shellCharge ρ i a k n * ∫ n',
          conj (shellCharge ρ j b k n') * wave (oneBoson J) a (shell_length b) n (-n') ∂𝕊 ∂𝕊).re)

/-- Two electrons that haven't moved have the exchange hole of the free sea. -/
theorem hat_points (hk : 0 < k) (p : Space × Space) :
    ν * hat (onShells (correlation J) 0 0 p) (k • Dir.up) = structureFactor k - 1 := by
  have hole (r) : onShells (correlation J) 0 0 p r = correlation J (r, r) 0 := by
    simp [onShells, centred, Prod.mk_zero_zero]
  simp only [correlation_points] at hole
  --> hole : ∀ (r : Space), onShells (correlation J) 0 0 p r = -(↑ν ^ 2)⁻¹ * ↑(fermiKernel 1 r ^ 2)
  have : (ν : ℂ) ≠ 0 := mod_cast Growth.ν_pos.ne'
  rw [funext hole, hat_const_mul, hat_fermiKernel_sq (by simp [hk.ne', ne_zero_of_mem_unit_sphere]),
    Dir.norm_smul, abs_of_pos hk]
  --> ⊢ ↑ν * (-(↑ν ^ 2)⁻¹ * (↑ν * (1 - ↑(structureFactor k)))) = ↑(structureFactor k) - 1
  field

variable {ρ w} (F : IsForm ρ w)
include F

theorem continuous_shellCharge (i a : ℕ) (k : ℝ) : Continuous (shellCharge ρ i a k) :=
  have ⟨_, _, h⟩ := F.charge a i
  (h.continuous.comp₂ continuous_subtype_val continuous_const).const_mul _

include hJ

/-- The energy of the terms that need no grid is `12 π` times the integral of what they add to the
structure factor. -/
theorem hasIntegralIoi_structureChange :
    HasIntegralIoi (fun k => 12 * π * structureChange ρ w J k)
      (formFree (w 0 · - 1) (correlation J) + 2 * formPoints ρ w (correlation J) +
        formShells ρ w (oneBoson J)) := by
  have point {σ} (h d turn) := hasIntegralIoi_coupling (ρ := σ) (ρ' := fun _ _ => 1) h (.const 1)
    ((isCorrelation_correlation hJ).shells d 0) ((isSymmetric_correlation hJ).isotropic d 0)
    turn (by simp)
  --> point : ∀ {σ : Charge}, σ.Bdd → ∀ (d : ℝ), (∀ (U : Space ≃ₗᵢ[ℝ] Space) (n q : Space), σ (U n) (U q) = σ n q ∧ 1 = 1) → HasIntegralIoi (fun k => 12 * π * (∫ (n : Dir), σ (↑n) (k • ↑Dir.up) * ∫ (n' : Dir), (starRingEnd ℂ) 1 * (↑ν * hat (onShells (correlation J) d 0 (↑n, -↑n')) (k • ↑Dir.up)) ∂𝕊 ∂𝕊).re) (coupling σ (fun x x_1 => 1) (onShells (correlation J) d 0)).re
  have bdd (r a i) := bdd_weighedBy (F.weight r) (F.bdd a i)
  --> bdd : ∀ (r a i : ℕ), (weighedBy (w r) (ρ a i)).Bdd
  have pair (r a i b j d d') :=
    hasIntegralIoi_coupling (bdd r a i) (F.bdd b j) ((isCorrelation_oneBoson hJ).shells d d')
      ((isSymmetric_oneBoson hJ).isotropic d d') (by simp [weighedBy, F.map]) (F.real b j)
  --> pair : ∀ (r a i b j : ℕ) (d d' : ℝ), HasIntegralIoi (fun k => 12 * π * (∫ (n : Dir), weighedBy (w r) (ρ a i) (↑n) (k • ↑Dir.up) * ∫ (n' : Dir), (starRingEnd ℂ) (ρ b j (↑n') (k • ↑Dir.up)) * (↑ν * hat (onShells (oneBoson J) d d' (↑n, -↑n')) (k • ↑Dir.up)) ∂𝕊 ∂𝕊).re) (coupling (weighedBy (w r) (ρ a i)) (ρ b j) (onShells (oneBoson J) d d')).re
  apply HasIntegralIoi.congr
  --> ⊢ HasIntegralIoi ?f …
  · exact ((point (bdd_weighedBy (mod_cast (F.weight 0).sub (.const 1)) (.const 1)) 0
      (by simp [weighedBy])).add
      (.const_mul (.sum fun _ _ =>
        .const_mul (.sum fun _ _ => point (bdd ..) _ (by simp [weighedBy, F.map])) _) 2)).add
      (.sum fun _ _ =>
        .const_mul (.sum fun _ _ => .const_mul (.sum fun _ _ => .sum fun _ _ => pair ..) _) _)
  intro k (hk : 0 < k)
  --> k : ℝ;  hk : 0 < k  ⊢ (long)
  generalize 12 * π = c
  --> c : ℝ  ⊢ (long)
  simp only [hat_points hk]
  simp +unfoldPartialApp [structureChange, weighedBy, shellCharge, onShells, sum_range_succ,
    mul_add, Dir.norm_smul, abs_of_pos hk, sum_add_distrib, mul_assoc,
    mul_left_comm (ρ _ _ _ _) (shell_volume _), integral_const_mul,
    mul_left_comm (shell_volume _) c, mul_left_comm (shell_volume _) (w _ _), ← mul_sum]
  ring

variable (h : ∀ a < shell_count, IsModel J (shell_length a) (G a) (X a) (ε a))
  (hμ : ∀ i < 2, ∀ a < shell_count, ∀ kind < 4, 0 < μ i a kind)
include h hμ

/-- **The bound at one wave number.** The structure factor rises at most by `b`, plus the errors'
side of Young's inequality. -/
theorem IsCovered.structureChange_le {b : ℝ} (covered : IsCovered ρ w G X μ k b) (hk : 0 < k) :
    structureChange ρ w J k ≤
      b + ∑ i ∈ range 2, ∑ a ∈ range shell_count, ∑ kind ∈ range 4,
        (∫ n, misfit J (shell_length a) (G a) (X a) kind (k • n) ∂𝕊) / (μ i a kind / k ^ 2) := by
  obtain ⟨H, _, _, _, φ, e, fibre⟩ := (isShortRange_mildSpace hJ).exists_isFibre
    (q := k • Dir.up) (by simp [hk.ne', ne_zero_of_mem_unit_sphere])
  --> H : Type;  w✝² : NormedAddCommGroup H;  w✝¹ : InnerProductSpace ℂ H;  w✝ : CompleteSpace H
  --> φ : Op →ₗ[ℂ] H;  e : H;  fibre : IsFibre (↑(mildSpace J)) (k • ↑Dir.up) φ e
  replace h (a) (ha : a ∈ range shell_count) := h a (mem_range.1 ha)
  --> h : ∀ a ∈ range shell_count, IsModel J (shell_length a) (G a) (X a) (ε a)
  replace hμ {i a} (hi ha kind lt) :=
    div_pos (hμ i (mem_range.1 hi) a (mem_range.1 ha) kind lt) (pow_pos hk 2)
  -- One boson is a Gram matrix in the fibre, so each shell has a mean vector there.
  --> hμ : ∀ {i a : ℕ}, i ∈ range 2 → a ∈ range shell_count → ∀ kind < 4, 0 < μ i a kind / k ^ 2
  have gram (a ha b hb n n') := (hat_oneBoson hJ (h a ha).mild (h b hb).mild n n' _).trans
    (fibre.inner _ (pairAmplitude_mem (isMild_centred hJ (h b hb).mild n')) _
      (pairAmplitude_mem (isMild_centred hJ (h a ha).mild n))).symm
  --> gram : ∀ a ∈ range shell_count, ∀ b ∈ range shell_count, ∀ (n n' : Dir), ↑ν * hat (onShells (oneBoson J) (shell_length a) (shell_length b) (↑n, -↑n')) (k • ↑Dir.up) = ⟪φ (pairAmplitude J (centred (shell_length b • ↑n'))), φ (pairAmplitude J (centred (shell_length a • ↑n)))⟫
  have means (i) : ∀ a ∈ range shell_count, ∃ V, HasMean (shellCharge ρ i a k)
      (fun n => φ (pairAmplitude J (centred (shell_length a • n)))) V := by
    refine fun a ha => exists_hasMean (continuous_shellCharge F i a k) ?_
    --> a : ℕ;  ha : a ∈ range shell_count
    --> ⊢ IsBdd fun p => ⟪φ (pairAmplitude J (centred (shell_length a • ↑p.1))), φ (pairAmplitude J (centred (shell_length a • ↑p.2)))⟫
    simp only [← gram a ha a ha]
    --> ⊢ IsBdd fun p => ↑ν * hat (onShells (oneBoson J) (shell_length a) (shell_length a) (↑p.2, -↑p.1)) (k • ↑Dir.up)
    exact .mul (.const _) (((isCorrelation_oneBoson hJ).shells _ _).isBdd_hat.comp
      fun p : Dir × Dir => ((p.2.1, -p.1.1), k • Dir.up.1))
  choose! V hV using means
  -- We test each rest `R i` with its row of the weights: on the rests, and on the screened waves.
  --> V : ℕ → ℕ → H
  --> hV : ∀ (i a : ℕ), a ∈ range shell_count → HasMean (shellCharge ρ i a k) (fun n => φ (pairAmplitude J (centred (shell_length a • ↑n)))) (V i a)
  obtain ⟨R, total⟩ :
      ∃ R : ℕ → H, ∀ i, ∑ a ∈ range shell_count, V i a = R i + carried ρ i G k • e :=
    ⟨_, fun _ => (sub_add_cancel _ _).symm⟩
  have M := F.metric k
  --> M : IsMetric fun x => w x k
  have rest := sum_le_sum fun i hi => sum_le_sum fun a ha =>
    ((h a ha).rest_le hJ fibre hk (hμ hi ha)
        (continuous_shellCharge F i a k) (hV i a ha) ((w i k : ℂ) • R 0 + (w (i + 1) k : ℂ) • R 1)
        (w i k * (1 + carried ρ 0 G k) + w (i + 1) k * carried ρ 1 G k) (w i k)).trans <|
      sum_le_sum fun kind lt => add_le_add_left (mul_le_mul_of_nonneg_right
        (c := w (2 * i) k * if kind < 2 then metricSq (w · k) (R 0) (R 1)
          else if kind = 2 then metricSq (w · k) (1 + carried ρ 0 G k) (carried ρ 1 G k) else w 0 k)
        (by
          --> i : ℕ;  hi : i ∈ range 2;  a : ℕ;  ha : a ∈ range shell_count;  kind : ℕ;  lt : kind ∈ range 4
          --> ⊢ (if kind < 2 then ‖↑(w i k) • R 0 + ↑(w (i + 1) k) • R 1‖ else if kind = 2 then ‖↑(w i k) * (1 + carried ρ 0 G k) + ↑(w (i + 1) k) * carried ρ 1 G k‖ else ‖↑(w i k)‖) ^ 2 ≤ w (2 * i) k * if kind < 2 then metricSq (fun x => w x k) (R 0) (R 1) else if kind = 2 then metricSq (fun x => w x k) (1 + carried ρ 0 G k) (carried ρ 1 G k) else w 0 k
          split_ifs
          --> h✝ : kind < 2
          --> ⊢ ‖↑(w i k) • R 0 + ↑(w (i + 1) k) • R 1‖ ^ 2 ≤ w (2 * i) k * metricSq (fun x => w x k) (R 0) (R 1)
          exacts [M.row_le _ _ hi, M.row_le _ _ hi,
            by simpa [metricSq] using M.row_le (1 : ℂ) 0 hi])
        (mul_nonneg (hμ hi ha kind (mem_range.1 lt)).le (by unfold axisMeanSq; positivity))) _
  -- That bounds twice the form of the rests. One half pays the tolls, and the other is a term of
  -- the whole form.
  have square (i a ha j b hb) := (hV i a ha).inner (hV j b hb)
  --> square : ∀ (i a : ℕ), a ∈ range shell_count → ∀ (j b : ℕ), b ∈ range shell_count → ∫ (n : Dir), shellCharge ρ i a k n * ∫ (n' : Dir), (starRingEnd ℂ) (shellCharge ρ j b k n') * ⟪φ (pairAmplitude J (centred (shell_length b • ↑n'))), φ (pairAmplitude J (centred (shell_length a • ↑n)))⟫ ∂𝕊 ∂𝕊 = ⟪V j b, V i a⟫
  obtain ⟨flat, le⟩ := covered
  --> flat : toll ρ w μ 0 k + toll ρ w μ 1 k ≤ 1
  --> le : (structureFactor k + toll ρ w μ 2 k) * metricSq (fun x => w x k) (1 + carried ρ 0 G k) (carried ρ 1 G k) + w 0 k * toll ρ w μ 3 k - (w 0 k * (1 + 2 * (carried ρ 0 X k).re) + 2 * w 1 k * (carried ρ 1 X k).re) + (1 - structureFactor k) ≤ b
  replace flat := mul_le_mul_of_nonneg_left flat (M.nonneg (R 0) (R 1))
  --> flat : metricSq (fun x => w x k) (R 0) (R 1) * (toll ρ w μ 0 k + toll ρ w μ 1 k) ≤ metricSq (fun x => w x k) (R 0) (R 1) * 1
  simp +contextual only [structureChange, gram, square]
  --> ⊢ (w 0 k - 1) * (structureFactor k - 1) + ∑ x ∈ range 2, (2 * w x k * (∑ x_1 ∈ range shell_count, ∫ (n : Dir), shellCharge ρ x x_1 k n * (↑ν * hat (onShells (correlation J) (shell_length x_1) 0 (↑n, 0)) (k • ↑Dir.up)) ∂𝕊).re + ∑ x_1 ∈ range 2, w (x + x_1) k * (∑ x_2 ∈ range shell_count, ∑ x_3 ∈ range shell_count, ⟪V x_1 x_3, V x x_2⟫).re) ≤ …
  simp only [sum_range_succ, sum_range_zero, ← mul_sum, ← Complex.re_sum, sum_add_distrib,
    sum_sub_distrib, ← inner_sum, ← sum_inner, ← sum_smul, ← carried.eq_1, toll, total,
    add_sub_cancel_right] at rest flat le ⊢
  simp only [inner_add_left, inner_add_right, inner_smul_left, inner_smul_right, fibre.wave,
    ← inner_conj_symm (R _) e, ← inner_conj_symm (R 1) (R 0), Dir.norm_smul,
    abs_of_pos hk] at rest ⊢
  simp [metricSq, Complex.sq_norm, Complex.normSq_apply, ← Complex.ofReal_pow,
    -inner_conj_symm] at rest flat le ⊢
  linear_combination rest + le + flat

/-- **The three-point term and one boson**, from local models of the dipoles with the errors `ε`,
any positive prices `μ`, and a function `B` that covers almost every wave number. -/
theorem energy_le_of_models {B : ℝ → ℝ} {b : ℝ} (hB : HasIntegralIoi B b)
    (covered : ∀ᵐ k, 0 < k → IsCovered ρ w G X μ k (B k)) :
    formFree (w 0 · - 1) (correlation J) + 2 * formPoints ρ w (correlation J) +
        formShells ρ w (oneBoson J) ≤
      12 * π * (b + ∑ i ∈ range 2, ∑ a ∈ range shell_count, ∑ kind ∈ range 4,
        ε a kind ^ 2 / 3 / μ i a kind) := by
  -- With the factor `k²`, the means over all spheres add up to an integral over the momenta.
  have radial {f ε} (h : IsSpectralDensity f ε) (μ : ℝ) :
      HasIntegralIoi (fun k => (∫ n, f (k • n) ∂𝕊) / (μ / k ^ 2)) ((∫ q, f q) / (4 * π) / μ) := by
    obtain ⟨int, e⟩ := integral_polar h.integrable
    --> int : IntegrableOn (fun r => r ^ 2 • ∫ (n : Dir), f (r • ↑n) ∂𝕊) (Set.Ioi 0) volume
    --> e : ∫ (x : Space), f x = (4 * π) • ∫ (r : ℝ) in Set.Ioi 0, r ^ 2 • ∫ (n : Dir), f (r • ↑n) ∂𝕊
    convert (HasIntegralIoi.mk int rfl).const_mul μ⁻¹ using 1
    --> ⊢ (fun k => (∫ (n : Dir), f (k • ↑n) ∂𝕊) / (μ / k ^ 2)) = fun x => μ⁻¹ * x ^ 2 • ∫ (n : Dir), f (x • ↑n) ∂𝕊
    exacts [funext fun k => by rw [smul_eq_mul]; field, by simp [e, inv_mul_eq_div]]
  have density (a ha kind lt) := (h a (mem_range.1 ha)).isSpectralDensity hJ kind (mem_range.1 lt)
  --> density : ∀ a ∈ range shell_count, ∀ kind ∈ range 4, IsSpectralDensity (misfit J (shell_length a) (G a) (X a) kind) (ε a kind)
  grw [(hasIntegralIoi_structureChange hJ F).le
    ((hB.add (.sum fun i _ => .sum fun a ha =>
      .sum fun kind lt => radial (density a ha kind lt) (μ i a kind))).const_mul (12 * π))
    (covered.mono fun k c hk => by grw [(c hk).structureChange_le hJ F h hμ hk])]
  --> ⊢ 12 * π * (b + ∑ i ∈ range 2, ∑ i_1 ∈ range shell_count, ∑ i_2 ∈ range 4, (∫ (q : Space), misfit J (shell_length i_1) (G i_1) (X i_1) i_2 q) / (4 * π) / μ i i_1 i_2) ≤ …
  gcongr 6 with i hi a ha kind lt
  --> i : ℕ;  hi : i ∈ range 2;  a : ℕ;  ha : a ∈ range shell_count;  kind : ℕ;  lt : kind ∈ range 4
  --> ⊢ 0 ≤ μ i a kind
  · exact (hμ i (mem_range.1 hi) a (mem_range.1 ha) kind (mem_range.1 lt)).le
  --> i : ℕ;  hi : i ∈ range 2;  a : ℕ;  ha : a ∈ range shell_count;  kind : ℕ;  lt : kind ∈ range 4
  --> ⊢ (∫ (q : Space), misfit J (shell_length a) (G a) (X a) kind q) / (4 * π) ≤ ε a kind ^ 2 / 3
  · grw [(density a ha kind lt).le]; apply le_of_eq; /-> ⊢ 4 * π / 3 * ε a kind ^ 2 / (4 * π) = ε a kind ^ 2 / 3 -/ field

end Jellium.Sharp.Sea

end

end Jellium.Upper.Sharp.Boson.Bound

section Jellium.Upper.Sharp.Boson.Model

/-!
# The tables as a model of a dipole

The bound `energy_le_of_models` needs local fields that imitate the pairs and the exchange hole of
each dipole. We take three tables from its solved seas, with its coherence and its determinants as
factors.

A table of a field has one *sheet* for each *band* of wave numbers from `2 s` to `2 s + 2`. On each
sphere there, its transform is a finite sum of Legendre polynomials. Their coefficients, times the
wave number, are polynomials too.

## Main statements

* `tableTransform_smul`: the transform of a table on a sphere.
* `SeaChecks.isModel`: the tables are a model, with the errors `boson_error`.
-/

open MeasureTheory Real Finset Numerics Jellium.Math Jellium.Kick Jellium.Dipoles
open scoped Shortcuts ComplexInnerProductSpace

noncomputable section

namespace Jellium.Sharp.Sea

/-- The Fourier transform of table `t`, normalised as in `transform`. -/
def tableTransform (t : ℕ) (q : Space) : ℂ := 4 * π / 3 * tableHat t q

/-- Partial wave `l` of the transform of table `t`, at the wave number `1 + 2 s + x`, times that
number. -/
def tableWave (s t l : ℕ) (x : ℝ) : ℝ :=
  (-1) ^ l / √6 * ∑ j ∈ range (sea_terms t s l), sea_coeff t s l j * zonal j x

/-- The transforms of the fields that imitate the pairs of shell `a` in its two seas (roles 0 and
1), and its exchange hole (2). -/
def model (role a : ℕ) (q : Space) : ℂ :=
  boson_factor a role * tableTransform (boson_table a role) q

variable {s t l a role : ℕ} {x k ε : ℝ}

/-! ### A table on one sphere -/

theorem mem_band : k ∈ panel (1 + 2 * s) ↔ 2 * s < k ∧ k < 2 * s + 2 := by simp [panel]; /-> ⊢ 2 * ↑s < k → (k < 1 + 2 * ↑s + 1 ↔ k < 2 * ↑s + 2) -/ grind

/-- The bands are disjoint, so a sum over them has at most one term at each wave number. -/
theorem sum_bands {E : Type} [AddCommMonoid E] (h : k ∈ panel (1 + 2 * s)) (N : ℕ) (f : ℕ → ℝ → E) :
    ∑ i ∈ range N, (panel (1 + 2 * i)).indicator (f i) k = if s < N then f s k else 0 := by
  have (i : ℕ) : k ∈ panel (1 + 2 * i) ↔ i = s := by
    refine ⟨fun h' => ?_, (· ▸ h)⟩
    --> h' : k ∈ panel (1 + 2 * i)  ⊢ i = s
    rw [le_antisymm_iff, ← Nat.lt_succ_iff, ← Nat.lt_succ_iff]
    --> ⊢ i < s.succ ∧ s < i.succ
    rify
    --> ⊢ ↑i < ↑s + 1 ∧ ↑s < ↑i + 1
    grind [mem_band]
  simp [Set.indicator, this]

theorem hasTransform_tableVec (t : ℕ) : HasTransform (tableVec t) (tableTransform t) :=
  ⟨(hasHat_tableVec t).smul _, fun hk => by
    --> ⊢ Continuous fun n => tableTransform t (k✝ • ↑n)
    simp only [tableTransform, tableHat, overTable, panelHat_smul hk]; /-> ⊢ Continuous fun n => 4 * ↑π / 3 * ∑ x ∈ range (sea_sheets t), ∑ x_1 ∈ range (sea_degrees t), ∑ x_2 ∈ range (sea_terms t x x_1), ↑(sea_coeff t x x_1 x_2) * (↑((-1) ^ x_1 * (√1.5 / (4 * π)) * ((panel (sea_panel t x)).indicator (sea_profile (sea_panel t x) x_1 x_2) k✝ / k✝)) * sphY x_1 ↑(sea_order t) ↑n) -/ fun_prop⟩

theorem tableWave_eq_zero (h : ¬(s < sea_sheets t ∧ l < sea_degrees t)) : tableWave s t l x = 0 :=
  mul_eq_zero_of_right _ (sum_eq_zero fun _ hj => (h (term_spec hj).2.2.symm).elim)

/-- On a sphere in band `s`, the transform of a table is the Legendre series of that one sheet. -/
theorem tableTransform_smul (h : sea_is_field t = 1) (hk : k ∈ panel (1 + 2 * s)) (n : Dir) :
    tableTransform t (k • n) =
      zonalSum (sea_degrees t) (tableWave s t · (k - (1 + 2 * s))) (n.1 2) / k := by
  rw [sea_is_field_iff] at h
  --> h : sea_order t = 0 ∧ sea_first_panel t = 1
  have root : √1.5 = 3 / √6 := by rw [eq_div_iff (by simp), ← sqrt_mul (by norm_num)]; /-> ⊢ √(1.5 * 6) = 3 -/ norm_num
  refine .trans ?_ ((sum_bands hk (sea_sheets t) fun s k =>
    zonalSum (sea_degrees t) (tableWave s t · (k - (1 + 2 * s))) (n.1 2) / k).trans
    (ite_eq_left_iff.2 fun out => by simp [zonalSum, tableWave_eq_zero, out]))
  --> ⊢ tableTransform t (k • ↑n) = ∑ i ∈ range (sea_sheets t), (panel (1 + 2 * i)).indicator (fun k => zonalSum (sea_degrees t) (fun x => ↑(tableWave i t x (k - (1 + 2 * ↑i)))) ((↑n).ofLp 2) / ↑k) k
  refine (mul_sum ..).trans (sum_congr rfl fun i _ => ?_)
  --> i : ℕ;  x✝ : i ∈ range (sea_sheets t)
  --> ⊢ 4 * ↑π / 3 * ∑ l ∈ range (sea_degrees t), ∑ j ∈ range (sea_terms t i l), ↑(sea_coeff t i l j) * (fun c l j => panelHat c l (↑(sea_order t)) (sea_profile c l j) (k • ↑n)) (sea_panel t i) l j = …
  by_cases mem : k ∈ panel (1 + 2 * i) <;> simp [panelHat_smul (panel_subset hk), sea_panel, h, mem,
    sphY_zero, profile_eq, zonalSum, tableWave, mul_sum, sum_mul, sum_div, root]
  --> mem : k ∈ panel (1 + 2 * i)
  --> ⊢ ∑ x ∈ range (sea_degrees t), ∑ i_1 ∈ range (sea_terms t i x), 4 * ↑π / 3 * (↑(sea_coeff t i x i_1) * ((-1) ^ x * (3 / ↑√6 / (4 * ↑π)) * (↑(zonal i_1 (k - (1 + 2 * ↑i))) / ↑k) * ↑(zonal x ((↑n).ofLp 2)))) = ∑ x ∈ range (sea_degrees t), ∑ i_1 ∈ range (sea_terms t i x), (-1) ^ x / ↑√6 * (↑(sea_coeff t i x i_1) * ↑(zonal i_1 (k - (1 + 2 * ↑i)))) * ↑(zonal x ((↑n).ofLp 2)) / ↑k
  congr! 2; /-> a✝¹ : x✝¹ ∈ range (sea_degrees t);  a✝ : x✝ ∈ range (sea_terms t i x✝¹)  ⊢ 4 * ↑π / 3 * (↑(sea_coeff t i x✝¹ x✝) * ((-1) ^ x✝¹ * (3 / ↑√6 / (4 * ↑π)) * (↑(zonal x✝ (k - (1 + 2 * ↑i))) / ↑k) * ↑(zonal x✝¹ ((↑n).ofLp 2)))) = (-1) ^ x✝¹ / ↑√6 * (↑(sea_coeff t i x✝¹ x✝) * ↑(zonal x✝ (k - (1 + 2 * ↑i)))) * ↑(zonal x✝¹ ((↑n).ofLp 2)) / ↑k -/ field

theorem isPolynomial_tableWave : IsPolynomial sea_most_terms (tableWave s t l) :=
  .const_mul (.sum fun j hj => ((isPolynomial_zonal j).const_mul _).mono (term_spec hj).2.1.le) _

/-- The norm of a sheet bounds its root mean square on each sphere, crudely, by Cauchy and
Schwarz. -/
theorem normLe_tableWave (hx : x ∈ Set.Icc (-1) 1) :
    NormLe heightMeasure (zonalSum (sea_degrees t) (tableWave s t · x))
      √(sea_most_terms ^ 2 / 3 * sea_sheet_square t s) := by
  refine (normLe_zonalSum _ _).mono
    (sqrt_le_sqrt ((sum_le_sum fun l _ => ?_).trans (mul_sum ..).ge))
  --> l : ℕ;  x✝ : l ∈ range (sea_degrees t)
  --> ⊢ ‖↑(tableWave s t l x)‖ ^ 2 ≤ ↑sea_most_terms ^ 2 / 3 * ∑ j ∈ range (sea_terms t s l), sea_coeff t s l j ^ 2
  have each (j) (hj : j ∈ range (sea_terms t s l)) : zonal j x ^ 2 ≤ 2 * sea_most_terms := by
    grw [← sq_abs, ← sea_harmonic_zero, abs_harmonic_le j.zero_le hx, sq_sqrt (by positivity)]
    --> ⊢ 2 * ↑j + 1 ≤ 2 * ↑sea_most_terms
    norm_cast; /-> ⊢ 2 * j + 1 ≤ 2 * sea_most_terms -/ grind [term_spec hj]
  grw [Complex.norm_real, norm_eq_abs, sq_abs, tableWave, mul_pow, sum_mul_sq_le_sq_mul_sq,
    sum_le_card_nsmul _ _ _ each, nsmul_eq_mul,
    card_le_card fun j hj => mem_range.2 (term_spec hj).2.1]
  --> ⊢ ((-1) ^ l / √6) ^ 2 * ((∑ i ∈ range (sea_terms t s l), sea_coeff t s l i ^ 2) * (↑(#(range sea_most_terms)) * (2 * ↑sea_most_terms))) ≤ …
  simp [div_pow, pow_right_comm _ l]
  --> ⊢ 6⁻¹ * (… * (↑sea_most_terms * (2 * ↑sea_most_terms))) ≤ …
  linarith

/-! ### The errors of the model -/

theorem hsLe_parityPart_of_le {A : Op} (h : HSLe A ε) (p : ℕ) : HSLe (parityPart p A) ε := by
  have flip := (h.contract_left norm_inversion_le).contract_right norm_inversion_le
  --> flip : HSLe (inversion * A * inversion) ε
  simpa only [add_self_div_two] using!
    hsLe_half (h.add (b := ε) ⟨flip.isHS.smul ((-1) ^ p), by simpa [hsNorm_smul] using flip.le⟩)

namespace SeaChecks

variable (h : SeaChecks) (ha : a < shell_count)
include h ha

theorem is_field (role : ℕ) : sea_is_field (boson_table a role) = 1 := by
  unfold boson_table
  --> ⊢ sea_is_field (if role < 2 then sea_kick_table (2 * a + role) 12 else sea_hole_table a 5) = 1
  split
  --> h✝ : role < 2  ⊢ sea_is_field (sea_kick_table (2 * a + role) 12) = 1
  exacts [(h.shell ha role).1.fields tabWholeField, (h.hasHoles ha (h.holes a ha)).2.2.1]

/-- What the tables miss of the pairs of a shell, after a contraction `L`, which takes their density
or their part of one parity. The hypothesis `own` bounds `L` on the nonlocal part of an
amplitude. -/
theorem norm_rest_le {E : Type} [NormedAddCommGroup E] [NormedSpace ℂ E] (L : Op →ₗ[ℂ] E)
    (hL : ∀ {A ε}, HSLe A ε → ‖L A‖ ≤ ε) {kind : ℕ} (lt : kind < 3)
    (own : ∀ {p u v w},
      Tabled p u v w → ‖L (nonlocal p u)‖ ≤ if kind < 2 then sea_nonlocal p kind else sea_stray p) :
    ‖L (pairAmplitude dataPhase (upright (shell_length a)) -
        excite (∑ s ∈ range 2, (boson_factor a s : ℂ) • tableVec (boson_table a s)))‖ ≤
      boson_error a kind := by
  rw [pairAmplitude, smul_sum, map_sum, ← sum_sub_distrib, map_sum, boson_error, ite_eq_left lt]
  refine norm_sum_le_of_le _ fun s hs => ?_
  --> s : ℕ;  hs : s ∈ range 2
  --> ⊢ ‖L (coherence dataPhase (upright (shell_length a)) • amplitude 1 (dipoleKick (dataPhase s) (upright (shell_length a))) - excite (↑(boson_factor a s) • tableVec (boson_table a s)))‖ ≤ (fun p => have rest := (if kind < 2 then sea_nonlocal p kind else sea_stray p) + sea_outer p; (|sea_coherence a| + sea_coherence_error a) * rest + sea_coherence_error a * √(sea_kick_form p 1 0 12 12)) (2 * a + s)
  rw [mem_range] at hs
  --> hs : s < 2
  obtain ⟨⟨sea, -⟩, near⟩ := And.intro (h.shell ha s) (h.near_coherence ha)
  --> near : ‖coherence dataPhase (upright (shell_length a)) - ↑(sea_coherence a)‖ ≤ sea_coherence_error a
  --> sea : Tabled (2 * a + s) (partKick (2 * a + s) 0) (partKick (2 * a + s) 1) (shellKick s a)
  have size : HSLe (excite (tableVec (sea_kick_table (2 * a + s) tabWholeField)))
      √(sea_kick_form (2 * a + s) 1 0 12 12) :=
    ⟨isHS_excite _, by
      --> ⊢ hsNorm (excite (tableVec (sea_kick_table (2 * a + s) 12))) ≤ √(sea_kick_form (2 * a + s) 1 0 12 12)
      simp [(isHS_excite _).hsNorm_eq_sqrt, hsInner_excites, sea.form_eq 1 0 12 12]⟩
  have smul {c : ℂ} {v : E} {x y} (hc : ‖c‖ ≤ x) (hv : ‖v‖ ≤ y) : ‖c • v‖ ≤ x * y :=
    (norm_smul_le c v).trans (mul_le_mul hc hv (norm_nonneg _) ((norm_nonneg _).trans hc))
  -- Each sea has three errors: that nonlocal part, the outer kick, and the error of the coherence.
  refine le_of_eq_of_le (congrArg _ ?_) (norm_add_le_of_le
    (smul (norm_add_le_of_le (Complex.norm_real _).le near)
      (norm_add_le_of_le (own sea) (hL sea.hsLe_outer))) (smul near (hL size)))
  --> ⊢ … = (↑(sea_coherence a) + (coherence dataPhase (upright (shell_length a)) - ↑(sea_coherence a))) • (L (nonlocal (2 * a + s) (partKick (2 * a + s) 0)) + L (amplitude 1 (shellKick s a) - excite (tableVec (sea_kick_table (2 * a + s) 12)) - nonlocal (2 * a + s) (partKick (2 * a + s) 0))) + (coherence dataPhase (upright (shell_length a)) - ↑(sea_coherence a)) • L (excite (tableVec (sea_kick_table (2 * a + s) 12)))
  simp only [boson_factor, boson_table, hs, ite_true, map_sub, map_smul, shellKick]
  module

/-- **The tables are a model** of the dipole of shell `a`, with the errors `boson_error`. -/
theorem isModel :
    IsModel dataPhase (shell_length a) (fun q => model 0 a q + model 1 a q)
      (model 2 a) (boson_error a) := by
  have each (role) := (hasTransform_tableVec (boson_table a role)).smul (boson_factor a role)
  --> each : ∀ (role : ℕ), HasTransform (↑(boson_factor a role) • tableVec (boson_table a role)) fun q => ↑(boson_factor a role) * tableTransform (boson_table a role) q
  refine ⟨h.isMild ha,
    ⟨_, ?_, h.norm_rest_le ha diagonal norm_diagonal_le (by simp) (·.stray), fun p hp => ?_⟩, _,
    each 2, ?_⟩
  --> ⊢ HasTransform (∑ s ∈ range 2, ↑(boson_factor a s) • tableVec (boson_table a s)) fun q => model 0 a q + model 1 a q
  · rw [sum_range_succ, sum_range_one]; /-> ⊢ HasTransform (↑(boson_factor a 0) • tableVec (boson_table a 0) + ↑(boson_factor a 1) • tableVec (boson_table a 1)) fun q => model 0 a q + model 1 a q -/ exact (each 0).add (each 1)
  -- Taking the even or the odd part is a linear contraction.
  --> p : ℕ;  hp : p < 2
  --> ⊢ HSLe (parityPart p (pairAmplitude dataPhase (upright (shell_length a)) - excite (∑ s ∈ range 2, ↑(boson_factor a s) • tableVec (boson_table a s)))) (boson_error a p)
  · obtain ⟨L, e⟩ : ∃ L : Op →ₗ[ℂ] Op, ∀ A, L A = parityPart p A :=
      ⟨(2⁻¹ : ℂ) • (.id + (-1 : ℂ) ^ p • .mulLeftRight ℂ (inversion, inversion)),
        by simp [parityPart]⟩
    refine (fun hs => ⟨hs, ?_⟩) (hsLe_parityPart_of_le
      ((isHS_pairAmplitude isPhase_dataPhase _).sub (isHS_excite _)).hsLe p).isHS
    --> hs : IsHS (parityPart p (pairAmplitude dataPhase (upright (shell_length a)) - excite (∑ s ∈ range 2, ↑(boson_factor a s) • tableVec (boson_table a s))))
    --> ⊢ hsNorm … ≤ boson_error a p
    rw [← norm_hsMatrix hs, ← e]
    --> ⊢ ‖hsMatrix (L …)‖ ≤ boson_error a p
    refine h.norm_rest_le ha (hsMatrix ∘ₗ L)
      (fun le => norm_hsMatrix_le (e _ ▸ hsLe_parityPart_of_le le p)) (by omega) fun sea =>
        norm_hsMatrix_le (by simpa [e, hp] using sea.hsLe_nonlocal p)
  -- The exchange hole has the error of its table, and that of its determinants.
  --> ⊢ ‖exchangeHole dataPhase (upright (shell_length a)) - ↑(boson_factor a 2) • tableVec (boson_table a 2)‖ ≤ boson_error a 3
  · obtain ⟨⟨near, size⟩, -, -, -, -, table⟩ :=
      And.intro (h.survival ha) (h.hasHoles ha (h.holes a ha))
    --> near : ‖seaDet 1 (shellKick 0 a) * seaDet 1 (shellKick 1 a) - ↑(sea_survival a)‖ ≤ sea_survival_error a
    --> size : ‖seaDet 1 (shellKick 0 a) * seaDet 1 (shellKick 1 a)‖ ≤ sea_dets a 1
    --> table : Near (sea_hole_table a 5) ((mulOp (shellKick 0 a)) ((localOp (hole a 1)) (hole a (-1))))
    rw [boson_error, ite_eq_right (lt_irrefl 3), ← norm_tableVec]
    --> ⊢ … ≤ sea_dets a 1 * sea_error (sea_hole_table a 5) + sea_survival_error a * ‖tableVec (sea_hole_table a 5)‖
    grw [← table.trans le_rfl, ← near, ← size, ← norm_smul, ← norm_smul, ← norm_add_le]
    --> ⊢ … ≤ ‖(seaDet 1 (shellKick 0 a) * seaDet 1 (shellKick 1 a)) • ((mulOp (shellKick 0 a)) ((localOp (hole a 1)) (hole a (-1))) - tableVec (sea_hole_table a 5)) + (seaDet 1 (shellKick 0 a) * seaDet 1 (shellKick 1 a) - ↑(sea_survival a)) • tableVec (sea_hole_table a 5)‖
    · simp [exchangeHole, hole, shellKick, upright, boson_factor, boson_table, neg_div, smul_sub,
        sub_smul]
    --> ⊢ 0 ≤ sea_dets a 1
    · exact (norm_nonneg _).trans size

end SeaChecks

end Jellium.Sharp.Sea

end

end Jellium.Upper.Sharp.Boson.Model

section Jellium.Upper.Sharp.Boson.Slope

/-!
# The sources as polynomials

A neutral source divided by the wave number, its *slope*, is still analytic in a strip. So on each
band of wave numbers it is very close to its interpolant at Chebyshev's nodes. That leaves only
polynomials to integrate and to bound. Band `s` has the wave numbers `1 + 2 s + x`, for `x` from -1
to 1. The source `o` is the charge (0) or the current (1). We interpolate the weights of the brake
in the same way.

## Main statements

* `nearSeries_slope`: the interpolants of `Samples.py` miss at most `boson_slip`.
* `IsPolynomial.le_of_tests`: finitely many tests bound a polynomial on a whole band.
-/

open MeasureTheory Real Finset Numerics Jellium.Math Jellium.Dipoles
open scoped Shortcuts

noncomputable section

namespace Jellium.Sharp.Sea

open Sharp.Brake (source)

/-- The interpolant for partial wave `l` of the slope of source `o` of shell `a`, with its volume,
at the wave number `1 + 2 s + x`. -/
def slopeWave (o s a l : ℕ) (x : ℝ) : ℝ :=
  if l < boson_degrees o s a then
    ∑ i ∈ range sea_band_nodes,
      lagrange sea_band_nodes i x * if o = 0 then boson_charge s a l i else boson_current s a l i
  else 0

/-- The interpolant for weight `r` of the form there. We raise the diagonal a little, so that the
matrix is above the true one. -/
def bandMetric (s r : ℕ) (x : ℝ) : ℝ :=
  (if r = 0 then 1 else 0 : ℕ) + (if r = 1 then 0 else 2 * boson_weight_error) +
    ∑ i ∈ range boson_weight_nodes, lagrange boson_weight_nodes i x * boson_weight_sample s r i

variable {N n o s a l r : ℕ} {x M : ℝ} {p : ℝ → ℝ}

theorem boson_metric_eq (θ : ℝ) : boson_metric s r θ = bandMetric s r (cos θ) := by
  simp only [boson_metric, bandMetric, boson_weight_term, lagrange_cos, sum_mul,
    mul_right_comm _ (cos _)]
  rw [sum_comm]

theorem isPolynomial_interpolant (y : ℕ → ℝ) :
    IsPolynomial N fun x => ∑ i ∈ range N, lagrange N i x * y i := by
  refine .sum fun i _ => .mul (.sum fun j hj => .const_mul ⟨_, ?_, fun _ => rfl⟩ _) (.const _)
  --> i : ℕ;  x✝ : i ∈ range N;  j : ℕ;  hj : j ∈ range N  ⊢ (Polynomial.Chebyshev.T ℝ ↑j).natDegree ≤ N
  simpa using (mem_range.1 hj).le

theorem isPolynomial_slopeWave : IsPolynomial sea_band_nodes (slopeWave o s a l) := by
  unfold slopeWave
  --> ⊢ IsPolynomial sea_band_nodes fun x => if l < boson_degrees o s a then ∑ i ∈ range sea_band_nodes, lagrange sea_band_nodes i x * if o = 0 then boson_charge s a l i else boson_current s a l i else 0
  split
  --> h✝ : l < boson_degrees o s a  ⊢ IsPolynomial sea_band_nodes fun x => …
  exacts [isPolynomial_interpolant _, (IsPolynomial.const 0).mono bot_le]

theorem isPolynomial_bandMetric : IsPolynomial boson_weight_nodes (bandMetric s r) :=
  ((IsPolynomial.const _).add (isPolynomial_interpolant _)).mono (Nat.zero_max _).le

variable (hx : x ∈ Set.Icc (-1) 1)
include hx

/-- A polynomial is at most `M` on `[-1, 1]` if its Chebyshev series is so at the angles `t / 256`,
with a margin for its derivative. These angles reach beyond `π`. -/
theorem _root_.Jellium.Math.IsPolynomial.le_of_tests (h : IsPolynomial n p) (hn : n < N)
    (tests : ∀ t < (1024 : ℕ),
      letI c j := ∑ b ∈ range N, sea_share N j b * p (cos (sea_angle N b))
      ∑ j ∈ range N, (c j * cos (j * (t / 256)) + |c j| * (j / 256)) ≤ M) : p x ≤ M := by
  have pos : 0 ≤ 256 * arccos x := by simpa using arccos_nonneg x
  grw [h.interpolate hn hx, ← tests ⌊256 * arccos x⌋₊
    ((Nat.floor_lt pos).2 (by push_cast; /-> ⊢ 256 * arccos x < 1024 -/ linarith [arccos_le_pi x, pi_lt_four]))]
  --> ⊢ ∑ i ∈ range N, (∑ b ∈ range N, sea_share N i b * p (cos (sea_angle N b))) * cos (↑i * arccos x) ≤ ∑ j ∈ range N, ((fun j => ∑ b ∈ range N, sea_share N j b * p (cos (sea_angle N b))) j * cos (↑j * (↑⌊256 * arccos x⌋₊ / 256)) + |(fun j => ∑ b ∈ range N, sea_share N j b * p (cos (sea_angle N b))) j| * (↑j / 256))
  refine sum_le_sum fun j _ => sub_le_iff_le_add'.1 (le_of_abs_le ?_)
  --> j : ℕ;  x✝ : j ∈ range N
  --> ⊢ |(∑ b ∈ range N, …) * cos (↑j * arccos x) - … * cos (↑j * (↑⌊256 * arccos x⌋₊ / 256))| ≤ |(fun j => ∑ b ∈ range N, sea_share N j b * p (cos (sea_angle N b))) j| * (↑j / 256)
  grw [← mul_sub, abs_mul, abs_cos_sub_cos_le, ← mul_sub, abs_mul, j.abs_cast,
    div_eq_mul_inv (j : ℝ)]
  --> ⊢ |…| * (↑j * |arccos x - ↑⌊256 * arccos x⌋₊ / 256|) ≤ … * (↑j * 256⁻¹)
  gcongr; /-> ⊢ |arccos x - ↑⌊256 * arccos x⌋₊ / 256| ≤ 256⁻¹ -/ grind [Nat.abs_sub_floor_le pos]

/-- **The weights** are within `boson_weight_error` of their interpolants, anywhere in a band. -/
theorem abs_sub_bandMetric_le (h : Brake.TermChecks) (hN : 0 < boson_weight_nodes)
    (hκ : 0 < boson_weight_tube) (s r : ℕ) :
    |brake_metric r (1 + 2 * s + x) +
      (if r = 1 then 0 else 2 * boson_weight_error) - bandMetric s r x| ≤ boson_weight_error := by
  rw [brake_metric, bandMetric, add_right_comm, add_sub_add_left_eq_sub, ← norm_eq_abs,
    ← Complex.norm_real]
  --> ⊢ ‖↑(brake_weight r (1 + 2 * ↑s + x) - ∑ i ∈ range boson_weight_nodes, lagrange boson_weight_nodes i x * boson_weight_sample s r i)‖ ≤ boson_weight_error
  push_cast
  --> ⊢ ‖↑(brake_weight r (1 + 2 * ↑s + x)) - ∑ x_1 ∈ range boson_weight_nodes, ↑(lagrange boson_weight_nodes x_1 x) * ↑(boson_weight_sample s r x_1)‖ ≤ boson_weight_error
  exact norm_sub_lagrange_le hx ((h.strip_weight hκ r).comp_add (1 + 2 * s)) hN

/-- **The slope of a shell** is within `boson_slip` of its interpolated partial waves, at any wave
number of a band, in the root mean square over its axis. -/
theorem nearSeries_slope (h : Brake.HasCurrents) (hN : 0 < sea_band_nodes) (ho : o < 2)
    (hs : s < sea_bands) (ha : a < shell_count) {k : ℝ} (e : 1 + 2 * s + x = k) (hk : 0 < k) :
    NearSeries (fun c => (shell_volume a / k : ℝ) * (source a o).profile k c)
      (boson_degrees o s a) (slopeWave o s a · x) (boson_slip o s a) := by
  have charge := Brake.isCharge_source a o h.toHasEnvelopes
  --> charge : IsCharge (2 * move_tube 0) (brake_source_size a o) (source a o)
  have number (i) (hi : i ∈ range sea_band_nodes) : boson_number s i < move_numbers ∧
      1 + 2 * s + cos (sea_angle sea_band_nodes i) = move_number (boson_number s i) := by
    rw [mem_range] at hi
    --> hi : i < sea_band_nodes
    refine ⟨Nat.add_lt_add_left (by unfold sea_wave_numbers; nlinarith) _, ?_⟩
    --> ⊢ 1 + 2 * ↑s + cos (sea_angle sea_band_nodes i) = move_number (boson_number s i)
    simp [move_number, boson_number, sea_wave_number, Nat.add_mul_div_left _ _ hN,
      Nat.div_eq_of_lt hi, Nat.mod_eq_of_lt hi]
  -- First we replace the computed samples by the true ones, whose weights are at most 2.
  have samples := NormLe.sum fun i hi =>
    ((h.nearSeries ha (number i hi).1 o (boson_degrees o s a)).const_mul
      (Complex.norm_real (boson_scale s a i)).le).const_mul (norm_lagrange_le (i := i) hx hN)
  rw [boson_slip, add_comm]
  --> ⊢ NearSeries … (boson_degrees o s a) … (∑ i ∈ range sea_band_nodes, 2 * (|boson_scale s a i| * brake_source_error a o (boson_number s i) (boson_degrees o s a)) + boson_interpolation_error sea_band_nodes (2 * move_tube 0) (|shell_volume a| * brake_source_size a o / (2 * move_tube 0)))
  refine NearSeries.perturb
    (f := fun c => ∑ i ∈ range sea_band_nodes, lagrange sea_band_nodes i x *
      (boson_scale s a i * Charge.profile _ (move_number (boson_number s i)) c))
    (samples.congr fun c => (sum_sub_distrib ..).trans (congrArg _ (sum_comm.trans ?_)))
    (.of_bound (by have := charge.continuous_profile; fun_prop) (.of_forall fun c => ?_))
  --> c : ℝ
  --> ⊢ ∑ y ∈ range (boson_degrees o s a), ∑ x_1 ∈ range sea_band_nodes, (fun x_2 => ↑(lagrange sea_band_nodes x_1 x) * (↑(boson_scale s a x_1) * ↑(brake_source a o (boson_number s x_1) x_2))) y * ↑(zonal y c) = zonalSum (boson_degrees o s a) … c
  · refine sum_congr rfl fun l hl => ?_
    --> l : ℕ;  hl : l ∈ range (boson_degrees o s a)
    --> ⊢ ∑ x_1 ∈ range sea_band_nodes, … l * ↑(zonal l c) = … l * ↑(zonal l c)
    interval_cases o <;>
      simp [slopeWave, boson_charge, boson_current, boson_sample, mem_range.1 hl, sum_mul]
  -- Along each ray, Schwarz's lemma lets us divide by the wave number.
  --> c : ℝ
  --> ⊢ ‖… - ∑ i ∈ range sea_band_nodes, ↑(lagrange sea_band_nodes i x) * (↑(boson_scale s a i) * (source a o).profile (move_number (boson_number s i)) c)‖ ≤ …
  obtain ⟨f, strip, ef⟩ :=
    (((charge.const_mul (shell_volume a)).tube (direction c 0)).ray Dir.up).exists_div
      (fun _ => le_rfl) (by simp [Brake.source_neutral])
  --> f : ℝ → ℂ
  --> strip : Strip (2 * move_tube 0) (fun z => (if ‖z‖ < 2 * move_tube 0 then |shell_volume a| * brake_source_size a o else |shell_volume a| * brake_source_size a o) / max (2 * move_tube 0) ‖z‖) f
  --> ef : ∀ (x : ℝ), ↑(shell_volume a) * source a o (direction c 0) (x • ↑Dir.up) = ↑x * f x
  have value {k : ℝ} (hk : 0 < k) : (shell_volume a / k : ℝ) * (source a o).profile k c = f k := by
    simp [Charge.profile, div_mul_eq_mul_div, ef, hk.ne']
  refine le_of_eq_of_le ?_
    (norm_sub_lagrange_le hx ((strip.comp_add (1 + 2 * s)).mono fun z _ => ?_) hN)
  --> ⊢ … = ‖f (1 + 2 * ↑s + x) - ∑ i ∈ range sea_band_nodes, ↑(lagrange sea_band_nodes i x) * f (1 + 2 * ↑s + cos (sea_angle sea_band_nodes i))‖
  · rw [value hk, e]
    --> ⊢ ‖f k - …‖ = ‖f k - …‖
    congr! 4 with i hi
    --> i : ℕ;  hi : i ∈ range sea_band_nodes  ⊢ ↑(boson_scale s a i) * … = …
    rw [(number i hi).2, boson_scale, value (h.number_pos _ (number i hi).1)]
  --> z : ℂ;  x✝ : |z.im| < 2 * move_tube 0
  --> ⊢ (if ‖↑(1 + 2 * ↑s) + z‖ < 2 * move_tube 0 then … else |shell_volume a| * brake_source_size a o) / max (2 * move_tube 0) ‖↑(1 + 2 * ↑s) + z‖ ≤ |shell_volume a| * brake_source_size a o / (2 * move_tube 0)
  · rw [ite_self]
    --> ⊢ |shell_volume a| * brake_source_size a o / max (2 * move_tube 0) ‖↑(1 + 2 * ↑s) + z‖ ≤ |shell_volume a| * brake_source_size a o / (2 * move_tube 0)
    exact div_le_div_of_nonneg_left
      ((norm_nonneg _).trans (((charge.const_mul _).tube 0).norm_le 0)) charge.pos (le_max_left ..)

end Jellium.Sharp.Sea

end

end Jellium.Upper.Sharp.Boson.Slope

section Jellium.Upper.Sharp.Boson.Main

/-!
# The checker's bound on the three-point term and one boson

We apply `energy_le_of_models` to the tables of `Model` and the slopes of `Slope`. It needs a
function that *covers* each wave number, which means that it bounds the model's change of
the structure factor together with the tolls. On each band this is a polynomial, which Fejér's rule
integrates exactly. Beyond the bands the tables vanish, and only the tolls remain, which fall like
`1 / k²`.

## Main statement

* `BosonChecks.energy_le`: the two terms are at most `boson_energy`.
-/

open MeasureTheory Real Finset Numerics Jellium.Math Jellium.Kick Jellium.Dipoles
open scoped Shortcuts

noncomputable section

namespace Jellium.Sharp.Sea

open Sharp.Brake (source)

/-- The assertions of `WaveNumbers.py`, `Samples.py` and `Energies.py`. -/
structure BosonChecks : Prop where
  sizes : 0 < sea_bands ∧ 0 < sea_band_nodes
  weights : 0 < boson_weight_nodes ∧ 0 < boson_weight_tube
  prices : ∀ o < 2, ∀ a < shell_count, ∀ kind < 4, 0 < boson_price o a kind
  /-- The tables vanish beyond the bands. -/
  sheets : ∀ a < shell_count, ∀ role < 3, sea_sheets (boson_table a role) ≤ sea_bands
  /-- On each band, the tolls for the pairs are at most 1. See `IsPolynomial.le_of_tests`. -/
  tests : ∀ s < sea_bands, ∀ t < (1024 : ℕ), ∑ j ∈ range boson_terms,
    (boson_term s j * cos (j * (t / 256)) + |boson_term s j| * (j / 256)) ≤ 1
  /-- Beyond the bands, the tolls for the pairs are at most 1 too. -/
  far : boson_far_toll 0 + boson_far_toll 1 ≤ boson_end ^ 2

/-- The part of source `o` in a toll, without its weight, at the wave number `1 + 2 s + x`. -/
def tollPart (o s kind : ℕ) (x : ℝ) : ℝ :=
  ∑ a ∈ range shell_count, boson_price o a kind * (1001 * boson_slip o s a ^ 2 +
    1.001 * ∑ l ∈ range (boson_degrees o s a),
      if 2 ≤ kind ∨ l % 2 = kind then slopeWave o s a l x ^ 2 else 0)

/-- A polynomial that bounds a `toll`, at the wave number `1 + 2 s + x`. -/
def tollBound (s kind : ℕ) (x : ℝ) : ℝ :=
  ∑ o ∈ range 2, bandMetric s (2 * o) x * tollPart o s kind x

/-- A polynomial that is nearly the wave of source `o` that one part of the model has `carried`, at
the wave number `1 + 2 s + x`. -/
def carriedWave (o s role : ℕ) (x : ℝ) : ℝ :=
  ∑ a ∈ range shell_count, boson_factor a role *
    ∑ l ∈ range (boson_degrees o s a), slopeWave o s a l x * tableWave s (boson_table a role) l x

/-- An upper bound on the form `m` within `ε` of `(u, v)`, by Young's inequality with the weight
`t`. It has no modulus, and so is a polynomial. -/
def squareBound (m ε : ℕ → ℝ) (t u v : ℝ) : ℝ :=
  (1 + t) * (m 0 * (u ^ 2 + 2 * ε 0 ^ 2 / t) + 2 * m 1 * u * v + m 2 * (v ^ 2 + 2 * ε 1 ^ 2 / t))

/-- A lower bound on `m 0 (1 + 2 u) + 2 m 1 v`, if `u` and `v` have the errors `ε`, and the weights
have the error `δ`. -/
def holeBound (m ε : ℕ → ℝ) (t δ u v : ℝ) : ℝ :=
  m 0 * (2 * (u - ε 0) + (1 - t)) + 2 * m 1 * v - ε 1 ^ 2 / t * m 2 - 3 * δ * (3 + u ^ 2 + v ^ 2)

/-- The polynomial that covers band `s`. It is the expression in `IsCovered`, with a polynomial
bound for each term. -/
def bandCover (s : ℕ) (x : ℝ) : ℝ :=
  letI free := if s = 0 then sea_structure (1 + x) else 1
  letI t := |boson_wave_error 0 s| + 1e-10
  letI wave o := carriedWave o s 0 x + carriedWave o s 1 x
  (free + tollBound s 2 x) *
      squareBound (bandMetric s · x) (boson_wave_error · s) t (1 + wave 0) (wave 1) +
    bandMetric s 0 x * tollBound s 3 x - holeBound (bandMetric s · x) (boson_carried_error · s 2) t
      boson_weight_error (carriedWave 0 s 2 x) (carriedWave 1 s 2 x) + (1 - free)

variable {s a n kind role L : ℕ} {x k ε : ℝ} {ρ : Dir → ℂ} {f : ℝ → ℂ} {P : ℕ → ℝ}

theorem isPolynomial_tollPart (o : ℕ) : IsPolynomial (2 * sea_band_nodes) (tollPart o s kind) :=
  .sum fun _ _ => .const_mul
    (((IsPolynomial.const _).add (.const_mul
      (.sum fun _ _ => by
        --> ⊢ IsPolynomial (2 * sea_band_nodes) fun x => if 2 ≤ kind ∨ x✝¹ % 2 = kind then slopeWave o s x✝³ x✝¹ x ^ 2 else 0
        split; exacts [isPolynomial_slopeWave.pow 2, (IsPolynomial.const 0).mono bot_le]) _)).mono
      (Nat.zero_max _).le) _

theorem isPolynomial_carriedWave (o role : ℕ) :
    IsPolynomial (sea_band_nodes + sea_most_terms) (carriedWave o s role) :=
  .sum fun _ _ => .const_mul (.sum fun _ _ => isPolynomial_slopeWave.mul isPolynomial_tableWave) _

/-- The checker interpolates these polynomials from a few nodes, which is exact. -/
theorem sum_boson_part_term (o part : ℕ) (θ : ℝ) :
    ∑ j ∈ range boson_few, boson_part_term o s part j * cos (j * θ) =
      if part < 4 then tollPart o s part (cos θ) else carriedWave o s (part - 4) (cos θ) := by
  have series {n p} (h : IsPolynomial n p) (low : n < boson_few)
      (nodes : ∀ b, boson_part o s part b = p (cos (sea_angle boson_few b))) :
      ∑ j ∈ range boson_few, boson_part_term o s part j * cos (j * θ) = p (cos θ) := by
    simp only [h.interpolate low (cos_mem_Icc θ), boson_part_term, boson_part_share, nodes,
      ← Int.cast_natCast (R := ℝ), ← Polynomial.Chebyshev.T_real_cos,
      cos_arccos (neg_one_le_cos θ) (cos_le_one θ)]
  have slope (a l b) : boson_slope o s a l b = slopeWave o s a l (cos (sea_angle boson_few b)) := by
    simp only [boson_slope, slopeWave, boson_lagrange, lagrange_cos, boson_share]
  split_ifs with toll
  --> toll : part < 4
  --> ⊢ ∑ j ∈ range boson_few, boson_part_term o s part j * cos (↑j * θ) = tollPart o s part (cos θ)
  · refine series (isPolynomial_tollPart o) (by grind [boson_few]) fun b => ?_
    --> b : ℕ  ⊢ boson_part o s part b = tollPart o s part (cos (sea_angle boson_few b))
    simp only [boson_part, toll, ite_true, tollPart, boson_power, slope, ite_sum_zero,
      sum_comm (s := range 2)]
    congr! 5 with a _ l
    --> a : ℕ;  a✝¹ : a ∈ range shell_count;  l : ℕ;  a✝ : l ∈ range (boson_degrees o s a)
    --> ⊢ (∑ x ∈ range 2, if 2 ≤ part ∨ x = part then if l % 2 = x then slopeWave o s a l (cos (sea_angle boson_few b)) ^ 2 else 0 else 0) = if 2 ≤ part ∨ l % 2 = part then slopeWave o s a l (cos (sea_angle boson_few b)) ^ 2 else 0
    obtain e | e := l.mod_two_eq_zero_or_one <;> simp [sum_range_succ, e]
  --> toll : ¬part < 4
  --> ⊢ ∑ j ∈ range boson_few, boson_part_term o s part j * cos (↑j * θ) = carriedWave o s (part - 4) (cos θ)
  · refine series (isPolynomial_carriedWave o _) (by grind [boson_few]) fun b => ?_
    --> b : ℕ  ⊢ boson_part o s part b = carriedWave o s (part - 4) (cos (sea_angle boson_few b))
    simp only [boson_part, toll, ite_false, carriedWave, tableWave, slope, boson_zonal,
      sea_zonal_eq]
    congr! 3
    --> a✝¹ : x✝¹ ∈ range shell_count;  a✝ : x✝ ∈ range (boson_degrees o s x✝¹)  ⊢ (long)
    exact ite_eq_right_iff.2 fun empty => by simp [empty]

theorem boson_polynomial_eq (θ : ℝ) :
    boson_polynomial n s θ =
      if n = 0 then tollBound s 0 (cos θ) + tollBound s 1 (cos θ) else bandCover s (cos θ) := by
  simp only [boson_polynomial, bandCover, squareBound, holeBound, tollBound, sum_boson_part_term,
    boson_metric_eq, Nat.reduceAdd, Nat.reduceLT, Nat.reduceSub, ↓reduceIte]

theorem isPolynomial_tollBound :
    IsPolynomial (boson_weight_nodes + 2 * sea_band_nodes) (tollBound s kind) :=
  .sum fun o _ => isPolynomial_bandMetric.mul (isPolynomial_tollPart o)

/-- A bound on its degree. -/
theorem isPolynomial_bandCover :
    IsPolynomial (2 * boson_terms + 2 * sea_most_terms + 1) (bandCover s) := by
  have wave := isPolynomial_carriedWave (s := s)
  --> wave : ∀ (o role : ℕ), IsPolynomial (sea_band_nodes + sea_most_terms) (carriedWave o s role)
  have free : IsPolynomial 3 fun x => if s = 0 then sea_structure (1 + x) else 1 := by
    split
    --> h✝ : s = 0  ⊢ IsPolynomial 3 fun x => sea_structure (1 + x)
    exacts [isPolynomial_structure.comp (.linear (1 + ·)), (IsPolynomial.const 1).mono bot_le]
  unfold bandCover squareBound holeBound boson_terms
  apply IsPolynomial.mono
  · with_reducible
      apply_rules (transparency := .reducible) (maxDepth := 99) [isPolynomial_tollBound,
        isPolynomial_bandMetric, IsPolynomial.const, IsPolynomial.add, IsPolynomial.sub,
        IsPolynomial.mul, IsPolynomial.pow]
  · simp only [zero_add, Nat.max_self, Nat.zero_max, Nat.max_zero, max_le_iff]; omega

/-- `squareBound` and `holeBound` hold, if the weights `m'` are a little above the true ones. -/
theorem metric_bounds {m m' ε : ℕ → ℝ} {t δ u v : ℝ} {y z : ℂ} (h : IsMetric m) (ht : 0 < t)
    (near : ∀ r, |m r + (if r = 1 then 0 else 2 * δ) - m' r| ≤ δ) (hy : ‖y - u‖ ≤ ε 0)
    (hz : ‖z - v‖ ≤ ε 1) :
    metricSq m y z ≤ squareBound m' ε t u v ∧
    holeBound m' ε t δ u v ≤ m 0 * (1 + 2 * y.re) + 2 * m 1 * z.re := by
  obtain ⟨⟨a₁, a₂⟩, ⟨b₁, b₂⟩, -, c₂⟩ :=
    And.intro (abs_le.1 (near 0)) (And.intro (abs_le.1 (near 1)) (abs_le.1 (near 2)))
  --> a₁ : -δ ≤ (m 0 + if 0 = 1 then 0 else 2 * δ) - m' 0
  --> a₂ : (m 0 + if 0 = 1 then 0 else 2 * δ) - m' 0 ≤ δ
  --> b₁ : -δ ≤ (m 1 + if 1 = 1 then 0 else 2 * δ) - m' 1
  --> b₂ : (m 1 + if 1 = 1 then 0 else 2 * δ) - m' 1 ≤ δ
  --> c₂ : (m 2 + if 2 = 1 then 0 else 2 * δ) - m' 2 ≤ δ
  simp only [Nat.reduceEqDiff, zero_ne_one, ↓reduceIte] at a₁ a₂ b₁ b₂ c₂
  --> a₁ : -δ ≤ m 0 + 2 * δ - m' 0;  a₂ : m 0 + 2 * δ - m' 0 ≤ δ;  b₁ : -δ ≤ m 1 + 0 - m' 1
  --> b₂ : m 1 + 0 - m' 1 ≤ δ;  c₂ : m 2 + 2 * δ - m' 2 ≤ δ
  obtain ⟨hδ, ε₀⟩ := And.intro ((abs_nonneg _).trans (near 0)) ((norm_nonneg _).trans hy)
  --> hδ : 0 ≤ δ;  ε₀ : 0 ≤ ε 0
  have error {r z ε} (pos : 0 ≤ m r) (le : m r ≤ m' r) (hz : ‖(z : ℂ)‖ ≤ ε) :
      m r * (z.re ^ 2 + z.im ^ 2) ≤ m' r * ε ^ 2 := by
    grw [← le, ← hz, Complex.sq_norm, Complex.normSq_apply, sq, sq]
  have first := error h.minors.1 (by linarith) hy
  --> first : m 0 * ((y - ↑u).re ^ 2 + (y - ↑u).im ^ 2) ≤ m' 0 * ε 0 ^ 2
  have second := error h.minors.2.1 (by linarith) hz
  --> second : m 2 * ((z - ↑v).re ^ 2 + (z - ↑v).im ^ 2) ≤ m' 2 * ε 1 ^ 2
  simp only [Complex.sub_re, Complex.sub_im, Complex.ofReal_re, Complex.ofReal_im] at first second
  --> first : m 0 * ((y.re - u) ^ 2 + (y.im - 0) ^ 2) ≤ m' 0 * ε 0 ^ 2
  --> second : m 2 * ((z.re - v) ^ 2 + (z.im - 0) ^ 2) ≤ m' 2 * ε 1 ^ 2
  constructor
  --> ⊢ metricSq m y z ≤ squareBound m' ε t u v
  · simp [metricSq, squareBound, Complex.sq_norm, Complex.normSq_apply]
    --> ⊢ m 0 * (y.re * y.re + y.im * y.im) + 2 * m 1 * (z.re * y.re + z.im * y.im) + m 2 * (z.re * z.re + z.im * z.im) ≤ (1 + t) * (m' 0 * (u ^ 2 + 2 * ε 0 ^ 2 / t) + 2 * m' 1 * u * v + m' 2 * (v ^ 2 + 2 * ε 1 ^ 2 / t))
    linear_combination (norm := exact le_of_eq (by field))
      (h (y.re - (1 + t) * u) (z.re - (1 + t) * v) + h y.im z.im) / t +
        (1 + t) * ((h (y.re - u) (v - z.re) + h y.im (-z.im) + 2 * (first + second)) / t +
          u ^ 2 * a₂ + v ^ 2 * c₂ + ((u - v) ^ 2 * b₁ + (u + v) ^ 2 * b₂) / 2)
  --> ⊢ holeBound m' ε t δ u v ≤ m 0 * (1 + 2 * y.re) + 2 * m 1 * z.re
  · have pos := h.minors.1
    --> pos : 0 ≤ m 0
    unfold holeBound
    --> ⊢ m' 0 * (2 * (u - ε 0) + (1 - t)) + 2 * m' 1 * v - ε 1 ^ 2 / t * m' 2 - 3 * δ * (3 + u ^ 2 + v ^ 2) ≤ …
    linear_combination (norm := exact le_of_eq (by field))
      (h t (z.re - v) + second + z.im ^ 2 * h.minors.2.1) / t + 2 * m 0 * (re_bounds hy).1 +
        (2 * ε 0 + t + (u - 1) ^ 2) * (a₂ + hδ) + (2 + u ^ 2) * a₁ +
        ((1 + v) ^ 2 * b₁ + (1 - v) ^ 2 * b₂) / 2 + 2 * (1 + v ^ 2) * hδ

/-! ### Means over the axis -/

theorem inner_up (x : Space) : inner ℝ Dir.up.1 x = x 2 := by
  simp [Dir.up, EuclideanSpace.inner_single_left]

/-- The even or odd part of a function has at most its norm. -/
theorem normLe_exposed (h : NormLe 𝕊 ρ ε) (kind : ℕ) : NormLe 𝕊 (exposed kind ρ) ε := by
  unfold exposed
  --> ⊢ NormLe 𝕊 (if kind < 2 then axisPart kind ρ else ρ) ε
  split
  --> h✝ : kind < 2  ⊢ NormLe 𝕊 (axisPart kind ρ) ε
  exacts [((h.add ((h.comp measurePreserving_dir_neg).const_mul
    (c := (-1) ^ kind) le_rfl)).const_mul (c := 2⁻¹) le_rfl).mono (by simp; linarith), h]

/-- The even and odd parts of a function have its even and odd partial waves, so Parseval's identity
bounds their mean squares. The constants 1001 and 1.001 separate the error `ε`. -/
theorem axisMeanSq_exposed_le (h : NearSeries f L (P ·) ε) :
    axisMeanSq (exposed kind fun n => k * f (n.1 2)) ≤ k ^ 2 *
      (1001 * ε ^ 2 + 1.001 * ∑ l ∈ range L, if 2 ≤ kind ∨ l % 2 = kind then P l ^ 2 else 0) := by
  let Q (l : ℕ) : ℂ := if 2 ≤ kind ∨ l % 2 = kind then P l else 0
  have size := ((normLe_exposed (h.comp Dir.up.measurePreserving_inner) kind).add
    ((normLe_zonalSum L Q).comp Dir.up.measurePreserving_inner)).const_mul (Complex.norm_real k).le
  --> size : NormLe 𝕊 (fun x => ↑k * (exposed kind (fun z => f (inner ℝ ↑Dir.up ↑z) - zonalSum L (fun x => ↑(P x)) (inner ℝ ↑Dir.up ↑z)) x + zonalSum L Q (inner ℝ ↑Dir.up ↑x))) (‖k‖ * (ε + √(∑ l ∈ range L, ‖Q l‖ ^ 2)))
  refine (size.congr fun n => ?_).integral_le.trans ?_
  --> n : Dir
  --> ⊢ ↑k * (exposed kind (fun z => f (inner ℝ ↑Dir.up ↑z) - zonalSum L (fun x => ↑(P x)) (inner ℝ ↑Dir.up ↑z)) n + zonalSum L Q (inner ℝ ↑Dir.up ↑n)) = exposed kind (fun n => ↑k * f ((↑n).ofLp 2)) n
  · by_cases low : kind < 2
    swap
    --> low : ¬kind < 2
    simp [exposed, low, Q, not_lt.1 low, inner_up]
    --> low : kind < 2
    have parity (c : ℝ) :
        zonalSum L Q c = (zonalSum L (P ·) c + (-1) ^ kind * zonalSum L (P ·) (-c)) / 2 := by
      simp only [Q, zonalSum, mul_sum, ← sum_add_distrib, sum_div, zonal_neg]
      --> ⊢ ∑ x ∈ range L, (if 2 ≤ kind ∨ x % 2 = kind then ↑(P x) else 0) * ↑(zonal x c) = ∑ i ∈ range L, (↑(P i) * ↑(zonal i c) + (-1) ^ kind * (↑(P i) * ↑((-1) ^ i * zonal i c))) / 2
      refine sum_congr rfl fun l _ => ?_
      --> l : ℕ;  x✝ : l ∈ range L
      --> ⊢ (if 2 ≤ kind ∨ l % 2 = kind then ↑(P l) else 0) * ↑(zonal l c) = (↑(P l) * ↑(zonal l c) + (-1) ^ kind * (↑(P l) * ↑((-1) ^ l * zonal l c))) / 2
      rw [neg_one_pow_eq_pow_mod_two (n := l)]
      --> ⊢ … = (↑(P l) * ↑(zonal l c) + (-1) ^ kind * (↑(P l) * ↑((-1) ^ (l % 2) * zonal l c))) / 2
      interval_cases kind <;> rcases l.mod_two_eq_zero_or_one with e | e <;> simp [e]
    simp [exposed, low, axisPart, inner_up, parity]
    --> ⊢ ↑k * (2⁻¹ * (f ((↑n).ofLp 2) - zonalSum L (fun x => ↑(P x)) ((↑n).ofLp 2) + (-1) ^ kind * (f (-(↑n).ofLp 2) - zonalSum L (fun x => ↑(P x)) (-(↑n).ofLp 2))) + (zonalSum L (fun x => ↑(P x)) ((↑n).ofLp 2) + (-1) ^ kind * zonalSum L (fun x => ↑(P x)) (-(↑n).ofLp 2)) / 2) = 2⁻¹ * (↑k * f ((↑n).ofLp 2) + (-1) ^ kind * (↑k * f (-(↑n).ofLp 2)))
    ring
  --> ⊢ (‖k‖ * (ε + √(∑ l ∈ range L, ‖Q l‖ ^ 2))) ^ 2 ≤ …
  · have young (y : ℝ) : (ε + y) ^ 2 ≤ 1001 * ε ^ 2 + 1.001 * y ^ 2 := by
      linarith [sq_nonneg (y - 1000 * ε)]
    grw [mul_pow, young, sq_sqrt (by positivity)]
    --> ⊢ ‖k‖ ^ 2 * (1001 * ε ^ 2 + 1.001 * ∑ l ∈ range L, ‖Q l‖ ^ 2) ≤ …
    simp [Q, apply_ite norm]

/-- The mean product of a function with a table on a sphere is nearly the sum over their partial
waves. -/
theorem norm_mean_sub_le (h : NearSeries f L (P ·) ε) (hf : Continuous f) (t : ℕ)
    (hx : x ∈ Set.Icc (-1) 1) :
    ‖∫ n, f (n.1 2) * zonalSum (sea_degrees t) (tableWave s t · x) (n.1 2) ∂𝕊 -
        (∑ l ∈ range L, P l * tableWave s t l x : ℝ)‖ ≤
      ε * √(sea_most_terms ^ 2 / 3 * sea_sheet_square t s) := by
  convert h.norm_integral_le (normLe_tableWave hx) using 2
  --> ⊢ … = ∫ (x_1 : ℝ), (f x_1 - zonalSum L (fun x => ↑(P x)) x_1) * zonalSum (sea_degrees t) (fun x_2 => ↑(tableWave s t x_2 x)) x_1 ∂heightMeasure
  simp only [sub_mul, ← inner_up, mul_comm (zonalSum L _ _)]
  --> ⊢ ∫ (n : Dir), f (inner ℝ ↑Dir.up ↑n) * zonalSum (sea_degrees t) (fun x_1 => ↑(tableWave s t x_1 x)) (inner ℝ ↑Dir.up ↑n) ∂𝕊 - … = ∫ (x_1 : ℝ), f x_1 * … - zonalSum (sea_degrees t) (fun x_2 => ↑(tableWave s t x_2 x)) x_1 * zonalSum L (fun x => ↑(P x)) x_1 ∂heightMeasure
  rw [integral_sub integrable_height integrable_height, integral_mul_zonalSum continuous_zonalSum,
    integral_dir_inner (hf.fun_mul continuous_zonalSum), Complex.ofReal_sum]
  --> ⊢ ∫ (c : ℝ), f c * zonalSum (sea_degrees t) (fun x_1 => ↑(tableWave s t x_1 x)) c ∂heightMeasure - ∑ i ∈ range L, ↑(P i * tableWave s t i x) = ∫ (a : ℝ), f a * zonalSum (sea_degrees t) (fun x_1 => ↑(tableWave s t x_1 x)) a ∂heightMeasure - ∑ l ∈ range L, ↑(P l) * ∫ (c : ℝ), zonalSum (sea_degrees t) (fun x_1 => ↑(tableWave s t x_1 x)) c * ↑(zonal l c) ∂heightMeasure
  congr! 2 with l
  --> l : ℕ;  a✝ : l ∈ range L  ⊢ ↑(P l * tableWave s t l x) = …
  simp only [mul_comm (zonalSum _ _ _)]
  --> ⊢ ↑(P l * tableWave s t l x) = ↑(P l) * ∫ (c : ℝ), ↑(zonal l c) * … ∂heightMeasure
  rw [integral_mul_zonalSum (by fun_prop)]
  --> ⊢ ↑(P l * tableWave s t l x) = ↑(P l) * ∑ l_1 ∈ range (sea_degrees t), ↑(tableWave s t l_1 x) * ∫ (c : ℝ), ↑(zonal l c) * ↑(zonal l_1 c) ∂heightMeasure
  by_cases low : l < sea_degrees t <;> simp [integral_zonal_mul, low, tableWave_eq_zero]

namespace BosonChecks

variable (h : BosonChecks) (sea : SeaChecks) (form : Brake.HasForm)
include h form

/-! ### Covering all wave numbers -/

/-- A toll rises with the weights and with the sources. -/
theorem toll_mem {m : ℕ → ℝ} {p : ℕ → ℕ → ℝ} (lt : kind < 4) (hk : 0 < k)
    (hm : ∀ o, brake_metric (2 * o) k ≤ m o)
    (hp : ∀ o < 2, ∀ a < shell_count,
      axisMeanSq (exposed kind (shellCharge source o a k)) ≤ k ^ 2 * p o a) :
    toll source brake_metric boson_price kind k ∈
      Set.Icc 0 (∑ o ∈ range 2, m o * ∑ a ∈ range shell_count, boson_price o a kind * p o a) := by
  have price {o a} (ho ha) := h.prices o (mem_range.1 ho) a (mem_range.1 ha) kind lt
  --> price : ∀ {o a : ℕ}, o ∈ range 2 → a ∈ range shell_count → 0 < boson_price o a kind
  have weight {o} := (form.isForm.metric k).diagonal (i := o)
  --> weight : ∀ {o : ℕ}, o ∈ range 2 → 0 ≤ brake_metric (2 * o) k
  refine (fun pos => ⟨sum_nonneg fun o ho => mul_nonneg (weight ho) (pos o ho),
          sum_le_sum fun o ho =>
            mul_le_mul (hm o) (sum_le_sum fun a ha => ?_) (pos o ho) ((weight ho).trans (hm o))⟩ :
        (∀ o ∈ range 2, _) → _)
      fun o ho => sum_nonneg fun a ha => ?_ <;>
    have := price ho ha
  --> o : ℕ;  ho : o ∈ range 2;  a : ℕ;  ha : a ∈ range shell_count;  this : 0 < boson_price o a kind
  --> ⊢ 0 ≤ boson_price o a kind / k ^ 2 * axisMeanSq (exposed kind (shellCharge source o a k))
  · unfold axisMeanSq; /-> ⊢ 0 ≤ boson_price o a kind / k ^ 2 * ∫ (n : Dir), ‖exposed kind (shellCharge source o a k) n‖ ^ 2 ∂𝕊 -/ positivity
  --> pos : ∀ o ∈ range 2, 0 ≤ ∑ i ∈ range shell_count, boson_price o i kind / k ^ 2 * axisMeanSq (exposed kind (shellCharge source o i k))
  --> o : ℕ;  ho : o ∈ range 2;  a : ℕ;  ha : a ∈ range shell_count;  this : 0 < boson_price o a kind
  --> ⊢ boson_price o a kind / k ^ 2 * axisMeanSq (exposed kind (shellCharge source o a k)) ≤ boson_price o a kind * p o a
  · grw [hp o (mem_range.1 ho) a (mem_range.1 ha), ← mul_assoc, div_mul_cancel₀ _ (by positivity)]

include sea

/-- In a band, a polynomial bounds the mean square of each source, and `carriedWave` is close to the
carried waves. -/
theorem in_band (hs : s < sea_bands) (hk : k ∈ panel (1 + 2 * s)) {o : ℕ} (ho : o < 2) :
    letI x := k - (1 + 2 * s)
    (∀ a < shell_count, ∀ kind, axisMeanSq (exposed kind (shellCharge source o a k)) ≤
      k ^ 2 * (1001 * boson_slip o s a ^ 2 +
        1.001 * ∑ l ∈ range (boson_degrees o s a),
          if 2 ≤ kind ∨ l % 2 = kind then slopeWave o s a l x ^ 2 else 0)) ∧
    ∀ role, ‖carried source o (model role) k - carriedWave o s role x‖ ≤
      boson_carried_error o s role := by
  have pos : 0 < k := panel_subset hk
  have hx : k - (1 + 2 * s) ∈ Set.Icc (-1) 1 := by grind [mem_band]
  have charge (a) := Brake.isCharge_source a o form.toHasEnvelopes
  --> charge : ∀ (a : ℕ), IsCharge (2 * move_tube 0) (brake_source_size a o) (source a o)
  have slope {a} (ha : a < shell_count) :=
    nearSeries_slope hx form.toHasCurrents h.sizes.2 ho hs ha (add_sub_cancel ..) pos
  -- Each source is `k` times its slope, which cancels the `1 / k` in the tolls and in the tables.
  --> slope : ∀ {a : ℕ}, a < shell_count → NearSeries (fun c => ↑(shell_volume a / k) * (source a o).profile k c) (boson_degrees o s a) (fun x => ↑(slopeWave o s a x (k - (1 + 2 * ↑s)))) (boson_slip o s a)
  have e (a) : shellCharge source o a k =
      fun n => k * ((shell_volume a / k : ℝ) * (source a o).profile k (n.1 2)) := funext fun n => by
    --> a : ℕ;  n : Dir
    --> ⊢ shellCharge source o a k n = ↑k * (↑(shell_volume a / k) * (source a o).profile k ((↑n).ofLp 2))
    simp [shellCharge, (charge a).eq_profile, inner_up, ← mul_assoc, mul_div_cancel₀, pos.ne']
  refine ⟨fun a ha _ => by grw [e, axisMeanSq_exposed_le (slope ha)], fun role => ?_⟩
  --> role : ℕ
  rw [carried, carriedWave, Complex.ofReal_sum, ← sum_sub_distrib]
  --> ⊢ ‖∑ x ∈ range shell_count, (∫ (n : Dir), shellCharge source o x k n * model role x (k • ↑n) ∂𝕊 - ↑(boson_factor x role * ∑ l ∈ range (boson_degrees o s x), slopeWave o s x l (k - (1 + 2 * ↑s)) * tableWave s (boson_table x role) l (k - (1 + 2 * ↑s))))‖ ≤ boson_carried_error o s role
  refine norm_sum_le_of_le _ fun a ha => le_of_eq_of_le ?_
    (norm_mul_le_of_le (Complex.norm_real _).le (norm_mean_sub_le (slope (mem_range.1 ha))
      (((charge a).continuous_profile k).const_mul _) _ hx))
  --> a : ℕ;  ha : a ∈ range shell_count  ⊢ (long)
  have : (k : ℂ) ≠ 0 := mod_cast pos.ne'
  rw [mul_sub, ← integral_const_mul, Complex.ofReal_mul, e]
  congr! 4 with n
  --> x✝ : Dir
  --> ⊢ (fun n => ↑k * (↑(shell_volume a / k) * (source a o).profile k ((↑n).ofLp 2))) x✝ * model role a (k • ↑x✝) = ↑(boson_factor a role) * (↑(shell_volume a / k) * (source a o).profile k ((↑x✝).ofLp 2) * zonalSum (sea_degrees (boson_table a role)) (fun x => ↑(tableWave s (boson_table a role) x (k - (1 + 2 * ↑s)))) ((↑x✝).ofLp 2))
  rw [model, tableTransform_smul (sea.is_field (mem_range.1 ha) role) hk]
  --> ⊢ … * (↑(boson_factor a role) * (… / ↑k)) = ↑(boson_factor a role) * (↑(shell_volume a / k) * (source a o).profile k ((↑x✝).ofLp 2) * zonalSum (sea_degrees (boson_table a role)) (fun x => ↑(tableWave s (boson_table a role) x (k - (1 + 2 * ↑s)))) ((↑x✝).ofLp 2))
  field

/-- **The polynomial covers its band.** -/
theorem isCovered_band (hs : s < sea_bands) (hk : k ∈ panel (1 + 2 * s)) :
    IsCovered source brake_metric (fun a q => model 0 a q + model 1 a q) (model 2) boson_price k
      (bandCover s (k - (1 + 2 * s))) := by
  obtain ⟨powers, waves⟩ := forall₂_and.1 fun o => h.in_band sea form hs hk (o := o)
  --> powers : ∀ x < 2, ∀ a < shell_count, ∀ (kind : ℕ), axisMeanSq (exposed kind (shellCharge source x a k)) ≤ k ^ 2 * (1001 * boson_slip x s a ^ 2 + 1.001 * ∑ l ∈ range (boson_degrees x s a), if 2 ≤ kind ∨ l % 2 = kind then slopeWave x s a l (k - (1 + 2 * ↑s)) ^ 2 else 0)
  --> waves : ∀ x < 2, ∀ (role : ℕ), ‖carried source x (model role) k - ↑(carriedWave x s role (k - (1 + 2 * ↑s)))‖ ≤ boson_carried_error x s role
  have ⟨(pos : 0 < k), M⟩ := And.intro (panel_subset hk) (form.isForm.metric k)
  --> pos : 0 < k;  M : IsMetric fun x => brake_metric x k
  have hx : k - (1 + 2 * s) ∈ Set.Icc (-1) 1 := by grind [mem_band]
  have near := abs_sub_bandMetric_le hx form.toTermChecks h.weights.1 h.weights.2 s
  --> near : ∀ (r : ℕ), |(brake_metric r (1 + 2 * ↑s + (k - (1 + 2 * ↑s))) + if r = 1 then 0 else 2 * boson_weight_error) - bandMetric s r (k - (1 + 2 * ↑s))| ≤ boson_weight_error
  rw [add_sub_cancel] at near
  --> near : ∀ (r : ℕ), |(brake_metric r k + …) - bandMetric s r (k - (1 + 2 * ↑s))| ≤ boson_weight_error
  have above (o) : brake_metric (2 * o) k ≤ bandMetric s (2 * o) (k - (1 + 2 * s)) := by
    have key := abs_le.1 (near (2 * o))
    --> key : -boson_weight_error ≤ (brake_metric (2 * o) k + if 2 * o = 1 then 0 else 2 * boson_weight_error) - bandMetric s (2 * o) (k - (1 + 2 * ↑s)) ∧ (brake_metric (2 * o) k + if 2 * o = 1 then 0 else 2 * boson_weight_error) - bandMetric s (2 * o) (k - (1 + 2 * ↑s)) ≤ boson_weight_error
    rw [ite_eq_right (by omega)] at key
    --> key : -boson_weight_error ≤ brake_metric (2 * o) k + 2 * boson_weight_error - … ∧ brake_metric (2 * o) k + 2 * boson_weight_error - … ≤ boson_weight_error
    linarith
  have tolls (kind) (lt : kind < 4 := by decide) : _ ∈ Set.Icc 0 (tollBound s kind _) :=
    h.toll_mem form lt pos above (powers · · · · kind)
  --> tolls : ∀ (kind : ℕ), autoParam (kind < 4) isCovered_band._auto_1_5 → toll source brake_metric boson_price kind k ∈ Set.Icc 0 (tollBound s kind (k - (1 + 2 * ↑s)))
  constructor
  -- The tolls for the pairs are at most 1, by the checker's tests.
  --> ⊢ toll source brake_metric boson_price 0 k + toll source brake_metric boson_price 1 k ≤ 1
  · grw [(tolls 0).2, (tolls 1).2]
    --> ⊢ tollBound s 0 (k - (1 + 2 * ↑s)) + tollBound s 1 (k - (1 + 2 * ↑s)) ≤ 1
    refine IsPolynomial.le_of_tests (p := fun x => tollBound s 0 x + tollBound s 1 x)
      (N := boson_terms) hx (isPolynomial_tollBound.add isPolynomial_tollBound)
      (by simp [boson_terms]) ?_
    --> ⊢ ∀ t < 1024, ∑ j ∈ range boson_terms, ((fun j => ∑ b ∈ range boson_terms, sea_share boson_terms j b * (tollBound s 0 (cos (sea_angle boson_terms b)) + tollBound s 1 (cos (sea_angle boson_terms b)))) j * cos (↑j * (↑t / 256)) + |(fun j => ∑ b ∈ range boson_terms, sea_share boson_terms j b * (tollBound s 0 (cos (sea_angle boson_terms b)) + tollBound s 1 (cos (sea_angle boson_terms b)))) j| * (↑j / 256)) ≤ 1
    simpa only [boson_term, boson_toll, boson_polynomial_eq, ite_true] using h.tests s hs
  have free : structureFactor k = if s = 0 then sea_structure (1 + (k - (1 + 2 * s))) else 1 := by
    rw [mem_band] at hk
    --> hk : 2 * ↑s < k ∧ k < 2 * ↑s + 2
    split_ifs with first
    --> first : s = 0  ⊢ structureFactor k = sea_structure (1 + (k - (1 + 2 * ↑s)))
    · simp_all only [structureFactor]; simp_all [le_of_lt]
    --> first : ¬s = 0  ⊢ structureFactor k = 1
    · exact structureFactor_eq_one (le_trans (by norm_cast; omega) hk.1.le)
  have int (o role a) := integrable_dir ((continuous_shellCharge form.isForm o a k).fun_mul
    (((hasTransform_tableVec (boson_table a role)).smul (boson_factor a role)).continuous pos))
  -- Now we replace each term by its polynomial.
  --> int : ∀ (o role a : ℕ), Integrable (fun i => shellCharge source o a k i * (↑(boson_factor a role) * tableTransform (boson_table a role) (k • ↑i))) 𝕊
  --> ⊢ (long)
  rw [bandCover, ← free]
  refine add_le_add_left
    (sub_le_sub (add_le_add
        (mul_le_mul (add_le_add_right (tolls 2).2 _) (metric_bounds M (by positivity) near ?_ ?_).1
          (M.nonneg ..) (add_nonneg (structureFactor_mem pos.le).1 ((tolls 2).1.trans (tolls 2).2)))
        (mul_le_mul (above 0) (tolls 3).2 (tolls 3).1 (M.minors.1.trans (above 0))))
      (metric_bounds M (by positivity) near (waves 0 two_pos 2) (waves 1 one_lt_two 2)).2) _
  --> ⊢ ‖1 + carried source 0 … k - ↑(1 + (fun o => carriedWave o s 0 (k - (1 + 2 * ↑s)) + carriedWave o s 1 (k - (1 + 2 * ↑s))) 0)‖ ≤ boson_wave_error 0 s
  all_goals
    refine (congrArg _ ?_).trans_le
      (norm_add_le_of_le (waves _ (by decide) 0) (waves _ (by decide) 1))
    push_cast [carried, model, mul_add, integral_add (int _ _ _) (int _ _ _), sum_add_distrib]
    ring

/-- Beyond the bands the tables carry nothing and the sources are bounded, so a multiple of `1 / k²`
covers those wave numbers. -/
theorem isCovered_far (hk : boson_end < k) :
    IsCovered source brake_metric (fun a q => model 0 a q + model 1 a q) (model 2) boson_price k
      (boson_far_metric 0 * (boson_far_toll 2 + boson_far_toll 3) / k ^ 2) := by
  have start : 2 ≤ boson_end := by simpa [boson_end] using! h.sizes.1
  have pos : 0 < k := by linarith
  have empty (a role) (ha : a < shell_count) (lt : role < 3) (n : Dir) :
      model role a (k • n) = 0 := by
    refine mul_eq_zero_of_right _ (mul_eq_zero_of_right _
      ((overTable_congr (G := 0) fun s l j hj => panelHat_eq_zero ?_).trans (by simp [overTable])))
    --> s l j : ℕ;  hj : j ∈ range (sea_terms (boson_table a role) s l)
    --> ⊢ ‖k • ↑n‖ ∉ panel (sea_panel (boson_table a role) s)
    have : (s + 1 : ℝ) ≤ sea_bands := mod_cast (term_spec hj).2.2.2.trans_le (h.sheets a ha role lt)
    rw [sea_panel, (sea_is_field_iff.1 (sea.is_field ha role)).2, mem_band, n.norm_smul]
    --> ⊢ ¬(2 * ↑s < |k| ∧ |k| < 2 * ↑s + 2)
    grind [boson_end]
  -- So only the tolls remain, with crude bounds on the weights and on the sources.
  have above (o) : brake_metric (2 * o) k ≤ boson_far_metric o :=
    add_le_add (by simp) (le_of_abs_le (form.abs_weight_le _ (by gcongr)))
  have tolls (kind) (lt : kind < 4 := by decide) :
      toll source brake_metric boson_price kind k ∈ Set.Icc 0 (boson_far_toll kind / k ^ 2) := by
    simp only [boson_far_toll, sum_div, mul_div_assoc]
    --> ⊢ … ∈ Set.Icc 0 (∑ x ∈ range 2, boson_far_metric x * ∑ x_1 ∈ range shell_count, boson_price x x_1 kind * ((shell_volume x_1 * brake_source_beyond x_1 x boson_end) ^ 2 / k ^ 2))
    refine h.toll_mem form lt pos above fun o _ a ha => ?_
    --> o : ℕ;  x✝ : o < 2;  a : ℕ;  ha : a < shell_count
    --> ⊢ axisMeanSq (exposed kind (shellCharge source o a k)) ≤ k ^ 2 * ((shell_volume a * brake_source_beyond a o boson_end) ^ 2 / k ^ 2)
    have size : NormLe 𝕊 (shellCharge source o a k) _ :=
      .of_bound (continuous_shellCharge form.isForm ..).aestronglyMeasurable (.of_forall fun n =>
        norm_mul_le_of_le le_rfl
          (form.norm_source_le ha o n (k := boson_end) (by grind [Dir.norm_smul])))
    --> size : NormLe 𝕊 (shellCharge source o a k) (‖↑(shell_volume a)‖ * brake_source_beyond a o boson_end)
    grw [axisMeanSq, (normLe_exposed size kind).integral_le]
    --> ⊢ (‖↑(shell_volume a)‖ * brake_source_beyond a o boson_end) ^ 2 ≤ …
    simp [mul_pow, mul_div_cancel₀, pos.ne']
  constructor
  --> ⊢ toll source brake_metric boson_price 0 k + toll source brake_metric boson_price 1 k ≤ 1
  · grw [(tolls 0).2, (tolls 1).2, ← add_div, h.far, hk, div_self_le_one]
  --> ⊢ (structureFactor k + toll source brake_metric boson_price 2 k) * metricSq (fun x => brake_metric x k) (1 + carried source 0 … k) (carried source 1 (fun a q => model 0 a q + model 1 a q) k) + brake_metric 0 k * toll source brake_metric boson_price 3 k - (brake_metric 0 k * (1 + 2 * (carried source 0 (model 2) k).re) + 2 * brake_metric 1 k * (carried source 1 (model 2) k).re) + (1 - structureFactor k) ≤ … / k ^ 2
  have weight := (form.isForm.metric k).minors.1
  --> weight : 0 ≤ brake_metric 0 k
  simp [carried, sum_range, empty, metricSq, structureFactor_eq_one (start.trans hk.le)]
  --> ⊢ (1 + …) * brake_metric 0 k + … ≤ … + brake_metric 0 k
  linear_combination mul_le_mul (above 0) (add_le_add (tolls 2).2 (tolls 3).2)
    (add_nonneg (tolls 2).1 (tolls 3).1) (weight.trans (above 0))

/-- **The terms that need no grid** are at most `boson_energy`. They are the brake's energy in the
free sea, the three-point term, and the exchange of one boson. -/
theorem energy_le :
    formFree (brake_weight 0) (correlation dataPhase) +
      2 * formPoints source brake_metric (correlation dataPhase) +
      formShells source brake_metric (oneBoson dataPhase) ≤ boson_energy := by
  rw [show brake_weight 0 = (brake_metric 0 · - 1) by simp [brake_metric]]
  --> ⊢ formFree (fun x => brake_metric 0 x - 1) (correlation dataPhase) + … + … ≤ boson_energy
  have pos : 0 < boson_end := by simpa [boson_end] using h.sizes.1
  have piece {S : Set ℝ} {f a} (hS : MeasurableSet S) (sub : S ⊆ Set.Ioi 0) (int : IntegrableOn f S)
      (e : ∫ k in S, f k = a) : HasIntegralIoi (S.indicator f) a :=
    ⟨(int.integrable_indicator hS).integrableOn,
      by rwa [setIntegral_indicator hS, Set.inter_eq_right.2 sub]⟩
  -- Fejér's rule integrates each band, and the integral beyond them is elementary.
  have band (s : ℕ) := piece (a := boson_band s) (measurableSet_panel (c := 1 + 2 * s)) panel_subset
    (integrableOn_panel
      ((isPolynomial_bandCover (s := s)).continuous.comp' (continuous_sub_right (1 + 2 * s : ℝ))))
    (by simp [integral_panel, boson_band, boson_fejer, boson_polynomial_eq,
      isPolynomial_bandCover.fejer (N := boson_nodes) (Nat.lt_succ_self _)])
  --> band : ∀ (s : ℕ), HasIntegralIoi ((panel (1 + 2 * s)).indicator fun x => bandCover s (x - (1 + 2 * ↑s))) (boson_band s)
  have far := piece (a := boson_end⁻¹) measurableSet_Ioi (Set.Ioi_subset_Ioi pos.le)
    (integrableOn_Ioi_rpow_of_lt (a := -2) (by simp) pos)
    (by rw [integral_Ioi_rpow_of_lt (by simp) pos]; /-> ⊢ -boson_end ^ (-2 + 1) / (-2 + 1) = boson_end⁻¹ -/ norm_num [rpow_neg_one])
  --> far : HasIntegralIoi ((Set.Ioi boson_end).indicator fun t => t ^ (-2)) boson_end⁻¹
  refine energy_le_of_models isPhase_dataPhase form.isForm (fun _ => sea.isModel) h.prices
    ((HasIntegralIoi.sum fun s _ => band s).add (far.const_mul _))
    ((ae_all_iff.2 fun s : ℕ => volume.ae_ne (2 * s : ℝ)).mono fun k inside hk => ?_)
  -- Almost every wave number is inside a band, or beyond them all.
  --> k : ℝ;  inside : ∀ (i : ℕ), k ≠ 2 * ↑i;  hk : 0 < k
  --> ⊢ IsCovered source brake_metric (fun x q => model 0 x q + model 1 x q) (model 2) boson_price k (∑ i ∈ range sea_bands, (panel (1 + 2 * i)).indicator (fun x => bandCover i (x - (1 + 2 * ↑i))) k + boson_far_metric 0 * (boson_far_toll 2 + boson_far_toll 3) * (Set.Ioi boson_end).indicator (fun t => t ^ (-2)) k)
  obtain ⟨s, mem⟩ : ∃ s, k ∈ panel (1 + 2 * s) :=
    ⟨⌊k / 2⌋₊, mem_band.2
      (by grind [Nat.floor_le (half_pos hk).le, Nat.lt_floor_add_one (k / 2), inside ⌊k / 2⌋₊])⟩
  have beyond : boson_end < k ↔ ¬s < sea_bands := by
    rcases le_or_gt sea_bands s with le | (le : s + 1 ≤ _) <;> rify at le ⊢ <;>
      grind [mem_band, boson_end]
  rw [sum_bands mem]
  --> ⊢ IsCovered source brake_metric … (model 2) boson_price k ((if s < sea_bands then bandCover s (k - (1 + 2 * ↑s)) else 0) + …)
  split_ifs with hs
  --> hs : s < sea_bands
  --> ⊢ IsCovered source brake_metric … (model 2) boson_price k (bandCover s (k - (1 + 2 * ↑s)) + …)
  · simpa [beyond, hs] using h.isCovered_band sea form hs mem
  --> hs : ¬s < sea_bands  ⊢ IsCovered source brake_metric … (model 2) boson_price k (0 + …)
  · simpa [beyond, hs, div_eq_mul_inv] using! h.isCovered_far sea form (beyond.2 hs)

end BosonChecks

end Jellium.Sharp.Sea

end

end Jellium.Upper.Sharp.Boson.Main

section Jellium.Upper.Sharp.Wake.Row

/-!
# Derivatives of tables

A component of the momentum raises or lowers the degree of a partial wave by one, and multiplies its
profile by the wave number. So the profiles remain polynomials, and we can integrate their squares.

We need the gradient of an axial field (`back = 0`), whose components have the orders `m = 0` and
`m = 1`, and the divergence that leads back to the order 0 (`back = 1`). We keep only the first two
sheets, which have the wave numbers below 4. The main statements are `hasProfiles_derivative` and
`HasProfiles.norm_le`.
-/

open MeasureTheory Real Finset Numerics Jellium.Math Jellium.Kick Jellium.Dipoles Jellium.Sharp.Sea
open Complex (I)
open scoped Shortcuts ComplexConjugate ComplexInnerProductSpace

noncomputable section

namespace Jellium.Sharp.Wake

/-- The component along the axis (`m = 0`), or one of the two circular ones across it. The sign
makes up for that of the partial waves. -/
def component (m back : ℕ) : Space →L[ℝ] ℂ :=
  letI x (i : Fin 3) := Complex.ofRealCLM ∘L EuclideanSpace.proj i
  if m = 0 then -x 2 else -(x 0 + ((-1) ^ back * I) • x 1)

/-- A harmonic of order 1 on the meridian, divided by the sine. -/
def tesseral (l : ℕ) (c : ℝ) : ℝ := √(2 * l + 1) / (√l * √(l + 1)) * legendreSlope l c

/-- The amplitudes of a partial wave with the profile 1. -/
def unitWave (m l : ℕ) (k : Space) : ℂ :=
  ((-1) ^ l * (√1.5 / (4 * π)) / ‖k‖ : ℝ) * if m ≤ l then sphY l m (‖k‖⁻¹ • k) else 0

/-- A radial function, from its pieces on the first two sheets. It vanishes beyond them. -/
def onSheets (F : ℕ → ℝ → ℝ) (k : Space) : ℂ :=
  ∑ s ∈ range 2, ((panel (1 + 2 * s)).indicator (F s) ‖k‖ : ℝ)

/-- The profile of one partial wave of a table. -/
def row (t s l : ℕ) (q : ℝ) : ℝ :=
  ∑ j ∈ range (sea_terms t s l), sea_coeff t s l j * zonal j (q - (1 + 2 * s : ℕ))

/-- `v` has `L` partial waves of order `m`, whose profiles on the first two sheets are `F`. -/
structure HasProfiles (L m : ℕ) (v : Orbital) (F : ℕ → ℕ → ℝ → ℝ) : Prop where
  hasHat : HasHat v fun k => ∑ l ∈ range L, onSheets (F · l) k * unitWave m l k
  isPoly : ∀ s < 2, ∀ l, IsPolynomial (wake_terms + 11) (F s l)

variable {L m back t s : ℕ} {v w : Orbital} {F G : ℕ → ℕ → ℝ → ℝ} {ρ : ℕ → ℝ → ℝ} {k : Space}

/-! ### Components -/

theorem conj_component (h : back < 2) : conj (component m back k) = component m (1 - back) k := by
  by_cases e : m = 0 <;> interval_cases back <;> simp [component, e]

theorem sum_components (q h : Space) :
    ∑ m ∈ range 2, ∑ back ∈ range 2, component m back q * conj (component m back h) =
      2 * inner ℝ q h := by
  simp [sum_range_succ, component, inner_space]; /-> ⊢ ↑(q.ofLp 2) * ↑(h.ofLp 2) + ↑(q.ofLp 2) * ↑(h.ofLp 2) + ((-(I * ↑(q.ofLp 1)) + -↑(q.ofLp 0)) * (I * ↑(h.ofLp 1) + -↑(h.ofLp 0)) + (I * ↑(q.ofLp 1) + -↑(q.ofLp 0)) * (-(I * ↑(h.ofLp 1)) + -↑(h.ofLp 0))) = 2 * (↑(q.ofLp 0) * ↑(h.ofLp 0) + ↑(q.ofLp 1) * ↑(h.ofLp 1) + ↑(q.ofLp 2) * ↑(h.ofLp 2)) -/ grind [Complex.I_sq]

theorem norm_component_le (h : back < 2) : ‖component m back k‖ ≤ ‖k‖ := by
  refine le_of_sq_le_sq ?_ (norm_nonneg k)
  --> ⊢ ‖(component m back) k‖ ^ 2 ≤ ‖k‖ ^ 2
  rw [← real_inner_self_eq_norm_sq k, inner_space, Complex.sq_norm, Complex.normSq_apply]
  --> ⊢ ((component m back) k).re * ((component m back) k).re + ((component m back) k).im * ((component m back) k).im ≤ k.ofLp 0 * k.ofLp 0 + k.ofLp 1 * k.ofLp 1 + k.ofLp 2 * k.ofLp 2
  by_cases e : m = 0 <;> interval_cases back <;> simp [component, e, add_nonneg, mul_self_nonneg]

/-- The harmonics of order 1, with 0 in place of the one that doesn't exist. -/
theorem sphY_one (l : ℕ) (ω : Dir) :
    (if 1 ≤ l then sphY l 1 ω else 0) = -component 1 0 ω * tesseral l (ω.1 2) := by
  obtain _ | l := l
  --> ⊢ (if 1 ≤ 0 then sphY 0 1 ↑ω else 0) = -(component 1 0) ↑ω * ↑(tesseral 0 ((↑ω).ofLp 2))
  · simp [tesseral]
  --> ⊢ (if 1 ≤ l + 1 then sphY (l + 1) 1 ↑ω else 0) = -(component 1 0) ↑ω * ↑(tesseral (l + 1) ((↑ω).ofLp 2))
  have norm : √(4 * π) / (√(gegenbauerNorm 1 l) * √(2 * π)) =
      √(2 * (l + 1) + 1) / (√(l + 1) * √(l + 1 + 1)) * ((l + 1) * (l + 1 + 1) / 2) := by
    refine (sq_eq_sq₀ (by positivity) (by positivity)).1 ?_
    --> ⊢ (√(4 * π) / (√(gegenbauerNorm 1 l) * √(2 * π))) ^ 2 = (… * ((↑l + 1) * (↑l + 1 + 1) / 2)) ^ 2
    simp (disch := positivity) only [mul_pow, div_pow, gegenbauerNorm, sq_sqrt]
    --> ⊢ 4 * π / (2 * ((2 ^ 1) ^ 2 * ↑(Nat.factorial 1) ^ 2) * ↑l.factorial / ((2 * ↑l + 2 * ↑1 + 1) * ↑(2 * 1 + l).factorial) * (2 * π)) = (2 * (↑l + 1) + 1) / ((↑l + 1) * (↑l + 1 + 1)) * ((↑l + 1) ^ 2 * (↑l + 1 + 1) ^ 2 / 2 ^ 2)
    push_cast [add_comm 2 l, Nat.factorial]
    --> ⊢ 4 * π / (2 * ((2 ^ 1) ^ 2 * 1 ^ 2) * ↑l.factorial / ((2 * ↑l + 2 * 1 + 1) * ((↑l + 1 + 1) * ((↑l + 1) * ↑l.factorial))) * (2 * π)) = …
    field
  rw [tesseral, legendreSlope, Nat.cast_succ, ← mul_assoc, ← norm]
  --> ⊢ … = -(component 1 0) ↑ω * ↑(√(4 * π) / (√(gegenbauerNorm 1 l) * √(2 * π)) * gegenbauer 1 (l + 1 - 1) ((↑ω).ofLp 2) 1)
  simp [sphY, solidY, component]; /-> ⊢ ↑√4 * ↑√π * ((↑((↑ω).ofLp 0) + ↑((↑ω).ofLp 1) * I) * ↑(gegenbauer 1 l ((↑ω).ofLp 2) 1) / (↑√(gegenbauerNorm 1 l) * (↑√2 * ↑√π))) = (↑((↑ω).ofLp 0) + I * ↑((↑ω).ofLp 1)) * (↑√4 * ↑√π / (↑√(gegenbauerNorm 1 l) * (↑√2 * ↑√π)) * ↑(gegenbauer 1 l ((↑ω).ofLp 2) 1)) -/ ring

/-- The cosine times a harmonic of order 0 is a sum of two of that order. -/
theorem mul_zonal (back back' l : ℕ) (c : ℝ) :
    c * zonal l c =
      wake_step 0 back (l + 1) * zonal (l + 1) c + wake_step 0 back' l * zonal (l - 1) c := by
  simp only [wake_step, zonal, pow_zero, one_mul, add_zero, tsub_zero, ite_self,
    mul_self_sqrt (Nat.cast_nonneg _), Nat.add_sub_cancel]
  --> ⊢ c * (√(2 * ↑l + 1) * legendre l c) = ↑(l + 1) / (√(2 * ↑l + 1) * √(2 * ↑(l + 1) + 1)) * (√(2 * ↑(l + 1) + 1) * legendre (l + 1) c) + ↑l / (√(2 * ↑(l - 1) + 1) * √(2 * ↑l + 1)) * (√(2 * ↑(l - 1) + 1) * legendre (l - 1) c)
  field_simp
  --> ⊢ c * √(2 * ↑l + 1) ^ 2 * legendre l c = ↑(l + 1) * legendre (l + 1) c + ↑l * legendre (l - 1) c
  rw [sq_sqrt (by positivity)]
  --> ⊢ c * (2 * ↑l + 1) * legendre l c = ↑(l + 1) * legendre (l + 1) c + ↑l * legendre (l - 1) c
  push_cast
  --> ⊢ c * (2 * ↑l + 1) * legendre l c = (↑l + 1) * legendre (l + 1) c + ↑l * legendre (l - 1) c
  linear_combination mul_legendre l c

/-- The sine times a harmonic of order 0 is a sum of two of order 1. -/
theorem zonal_eq_tesserals (l : ℕ) (c : ℝ) :
    zonal l c =
      wake_step 1 0 (l + 1) * tesseral (l + 1) c + wake_step 1 1 l * tesseral (l - 1) c := by
  have lower : wake_step 1 1 l * tesseral (l - 1) c = -legendreSlope (l - 1) c / √(2 * l + 1) := by
    obtain _ | _ | l := l <;> simp [wake_step, tesseral, legendreSlope.eq_1 0]; /-> ⊢ -(√(↑l + 1) * √(↑l + 1 + 1)) / (√(2 * (↑l + 1) + 1) * √(2 * (↑l + 1 + 1) + 1)) * (√(2 * (↑l + 1) + 1) / (√(↑l + 1) * √(↑l + 1 + 1)) * legendreSlope (l + 1) c) = -legendreSlope (l + 1) c / √(2 * (↑l + 1 + 1) + 1) -/ field
  rw [lower, zonal, ← div_sqrt, div_mul_eq_mul_div, ← (legendreSlope_sub l c).1, div_sqrt]
  --> ⊢ (legendreSlope (l + 1) c - legendreSlope (l - 1) c) / √(2 * ↑l + 1) = … + -legendreSlope (l - 1) c / √(2 * ↑l + 1)
  simp [wake_step, tesseral]; /-> ⊢ … = √(↑l + 1 + 1) * √(↑l + 1) / (√(2 * ↑l + 1) * √(2 * (↑l + 1) + 1)) * (√(2 * (↑l + 1) + 1) / (√(↑l + 1) * √(↑l + 1 + 1)) * legendreSlope (l + 1) c) + … -/ field

/-- The sine times a harmonic of order 1 is a sum of two of order 0. -/
theorem mul_tesseral (l : ℕ) (c : ℝ) :
    (1 - c ^ 2) * tesseral l c =
      wake_step 1 1 (l + 1) * zonal (l + 1) c + wake_step 1 0 l * zonal (l - 1) c := by
  obtain rfl | pos := l.eq_zero_or_pos <;> simp [wake_step, tesseral, zonal]
  --> pos : l > 0
  --> ⊢ (1 - c ^ 2) * (√(2 * ↑l + 1) / (√↑l * √(↑l + 1)) * legendreSlope l c) = -(√↑l * √(↑l + 1)) / (√(2 * ↑l + 1) * √(2 * (↑l + 1) + 1)) * (√(2 * (↑l + 1) + 1) * legendre (l + 1) c) + √(↑l + 1) * √↑l / (√(2 * ↑(l - 1) + 1) * √(2 * ↑l + 1)) * (√(2 * ↑(l - 1) + 1) * legendre (l - 1) c)
  field_simp
  --> ⊢ (1 - c ^ 2) * √(2 * ↑l + 1) ^ 2 * legendreSlope l c = √↑l ^ 2 * √(↑l + 1) ^ 2 * (-legendre (l + 1) c + legendre (l - 1) c)
  simp (disch := positivity) only [sq_sqrt]
  --> ⊢ (1 - c ^ 2) * (2 * ↑l + 1) * legendreSlope l c = ↑l * (↑l + 1) * (-legendre (l + 1) c + legendre (l - 1) c)
  linear_combination -(legendreSlope_sub l c).2

/-- The three recurrences together, on the unit sphere. -/
theorem component_mul_sphY (hm : m < 2) (hb : back < 2) (l : ℕ) (ω : Dir) :
    letI Y (m l : ℕ) := if m ≤ l then sphY l m ω else 0;
    -component m back ω * Y (m * back) l = wake_step m back (l + 1) * Y (m * (1 - back)) (l + 1) +
      wake_step m (1 - back) l * Y (m * (1 - back)) (l - 1) := by
  interval_cases m
  --> hm : 0 < 2
  --> ⊢ -(component 0 back) ↑ω * … (0 * back) l = ↑(wake_step 0 back (l + 1)) * … (0 * (1 - back)) (l + 1) + ↑(wake_step 0 (1 - back) l) * … (0 * (1 - back)) (l - 1)
  · simpa [component, sphY_zero] using congrArg Complex.ofReal (mul_zonal back (1 - back) l (ω.1 2))
  --> hm : 1 < 2
  --> ⊢ -(component 1 back) ↑ω * … (1 * back) l = ↑(wake_step 1 back (l + 1)) * … (1 * (1 - back)) (l + 1) + ↑(wake_step 1 (1 - back) l) * … (1 * (1 - back)) (l - 1)
  interval_cases back <;> simp only [one_mul, tsub_zero, tsub_self, Nat.cast_one, sphY_one, zero_le,
    ite_true, Nat.cast_zero, sphY_zero]
  --> hb : 0 < 2
  --> ⊢ -(component 1 0) ↑ω * ↑(zonal l ((↑ω).ofLp 2)) = ↑(wake_step 1 0 (l + 1)) * (-(component 1 0) ↑ω * ↑(tesseral (l + 1) ((↑ω).ofLp 2))) + ↑(wake_step 1 1 l) * (-(component 1 0) ↑ω * ↑(tesseral (l - 1) ((↑ω).ofLp 2)))
  · push_cast [zonal_eq_tesserals]; /-> ⊢ -(component 1 0) ↑ω * (↑(wake_step 1 0 (l + 1)) * ↑(tesseral (l + 1) ((↑ω).ofLp 2)) + ↑(wake_step 1 1 l) * ↑(tesseral (l - 1) ((↑ω).ofLp 2))) = … -/ ring
  --> hb : 1 < 2
  --> ⊢ -(component 1 1) ↑ω * (-(component 1 0) ↑ω * ↑(tesseral l ((↑ω).ofLp 2))) = ↑(wake_step 1 1 (l + 1)) * ↑(zonal (l + 1) ((↑ω).ofLp 2)) + ↑(wake_step 1 0 l) * ↑(zonal (l - 1) ((↑ω).ofLp 2))
  have unit := congrArg Complex.ofReal (inner_space ω ω)
  --> unit : ↑(inner ℝ ↑ω ↑ω) = ↑((↑ω).ofLp 0 * (↑ω).ofLp 0 + (↑ω).ofLp 1 * (↑ω).ofLp 1 + (↑ω).ofLp 2 * (↑ω).ofLp 2)
  have key := congrArg Complex.ofReal (mul_tesseral l (ω.1 2))
  --> key : ↑((1 - (↑ω).ofLp 2 ^ 2) * tesseral l ((↑ω).ofLp 2)) = ↑(wake_step 1 1 (l + 1) * zonal (l + 1) ((↑ω).ofLp 2) + wake_step 1 0 l * zonal (l - 1) ((↑ω).ofLp 2))
  simp [component] at unit key ⊢
  --> unit : 1 = ↑((↑ω).ofLp 0) * ↑((↑ω).ofLp 0) + ↑((↑ω).ofLp 1) * ↑((↑ω).ofLp 1) + ↑((↑ω).ofLp 2) * ↑((↑ω).ofLp 2)
  --> key : (1 - ↑((↑ω).ofLp 2) ^ 2) * ↑(tesseral l ((↑ω).ofLp 2)) = ↑(wake_step 1 1 (l + 1)) * ↑(zonal (l + 1) ((↑ω).ofLp 2)) + ↑(wake_step 1 0 l) * ↑(zonal (l - 1) ((↑ω).ofLp 2))
  --> ⊢ (↑((↑ω).ofLp 0) + -(I * ↑((↑ω).ofLp 1))) * ((↑((↑ω).ofLp 0) + I * ↑((↑ω).ofLp 1)) * ↑(tesseral l ((↑ω).ofLp 2))) = …
  grind [Complex.I_sq]

/-- **The ladder of partial waves.** -/
theorem component_mul_unitWave (hm : m < 2) (hb : back < 2) (l : ℕ) :
    ∀ k, component m back k * unitWave (m * back) l k =
      ‖k‖ * (wake_step m back (l + 1) * unitWave (m * (1 - back)) (l + 1) k +
        wake_step m (1 - back) l * unitWave (m * (1 - back)) (l - 1) k) := by
  refine forall_polar fun r hr ω => ?_
  --> r : ℝ;  hr : 0 ≤ r;  ω : Dir
  --> ⊢ (component m back) (r • ↑ω) * unitWave (m * back) l (r • ↑ω) = ↑‖r • ↑ω‖ * (↑(wake_step m back (l + 1)) * unitWave (m * (1 - back)) (l + 1) (r • ↑ω) + ↑(wake_step m (1 - back) l) * unitWave (m * (1 - back)) (l - 1) (r • ↑ω))
  obtain rfl | pos := hr.eq_or_lt
  --> hr : 0 ≤ 0
  --> ⊢ (component m back) (0 • ↑ω) * unitWave (m * back) l (0 • ↑ω) = ↑‖0 • ↑ω‖ * (↑(wake_step m back (l + 1)) * unitWave (m * (1 - back)) (l + 1) (0 • ↑ω) + ↑(wake_step m (1 - back) l) * unitWave (m * (1 - back)) (l - 1) (0 • ↑ω))
  · simp
  --> pos : 0 < r
  have sign : wake_step m (1 - back) l * ((-1) ^ (l - 1) + (-1) ^ l : ℂ) = 0 := by
    cases l <;> simp [wake_step, pow_succ]
  have key := component_mul_sphY hm hb l ω
  --> key : -(component m back) ↑ω * (fun m l => if m ≤ l then sphY l ↑m ↑ω else 0) (m * back) l = ↑(wake_step m back (l + 1)) * (fun m l => if m ≤ l then sphY l ↑m ↑ω else 0) (m * (1 - back)) (l + 1) + ↑(wake_step m (1 - back) l) * (fun m l => if m ≤ l then sphY l ↑m ↑ω else 0) (m * (1 - back)) (l - 1)
  push_cast [unitWave, ω.norm_smul, abs_of_pos pos, inv_smul_smul₀ pos.ne', map_smul,
    Complex.real_smul] at key ⊢
  --> key : (-(component m back) ↑ω * if m * back ≤ l then sphY l (↑m * ↑back) ↑ω else 0) = (↑(wake_step m back (l + 1)) * if m * (1 - back) ≤ l + 1 then sphY (l + 1) (↑m * ↑(1 - back)) ↑ω else 0) + ↑(wake_step m (1 - back) l) * if m * (1 - back) ≤ l - 1 then sphY (l - 1) (↑m * ↑(1 - back)) ↑ω else 0
  --> ⊢ (long)
  generalize (if _ ≤ l - 1 then _ else 0 : ℂ) = Y at key ⊢
  --> Y : ℂ;  key : … = … + ↑(wake_step m (1 - back) l) * Y
  --> ⊢ ↑r * (component m back) ↑ω * ((-1) ^ l * (↑√1.5 / (4 * ↑π)) / ↑r * if m * back ≤ l then sphY l (↑m * ↑back) ↑ω else 0) = ↑r * (↑(wake_step m back (l + 1)) * ((-1) ^ (l + 1) * (↑√1.5 / (4 * ↑π)) / ↑r * if m * (1 - back) ≤ l + 1 then sphY (l + 1) (↑m * ↑(1 - back)) ↑ω else 0) + ↑(wake_step m (1 - back) l) * ((-1) ^ (l - 1) * (↑√1.5 / (4 * ↑π)) / ↑r * Y))
  linear_combination -r * (√1.5 / (4 * π) / r) * ((-1) ^ l * key + Y * sign)

/-! ### Sheets -/

theorem mem_panel {q : ℝ} : q ∈ panel (1 + 2 * s) ↔ 2 * s < q ∧ q < 2 * s + 2 := by
  simp [panel]; grind

theorem panel_eq {q : ℝ} {s' : ℕ} (h : q ∈ panel (1 + 2 * s)) :
    q ∈ panel (1 + 2 * s') ↔ s' = s := by
  refine ⟨fun h' => ?_, (· ▸ h)⟩
  --> h' : q ∈ panel (1 + 2 * s')  ⊢ s' = s
  have := And.intro (h.1.trans h'.2) (h'.1.trans h.2)
  --> this : ↑(1 + 2 * s - 1) < ↑(1 + 2 * s') + 1 ∧ ↑(1 + 2 * s' - 1) < ↑(1 + 2 * s) + 1
  norm_cast at this; /-> this : 1 + 2 * s - 1 < 1 + 2 * s' + 1 ∧ 1 + 2 * s' - 1 < 1 + 2 * s + 1 -/ omega

/-- A momentum lies on one of the two sheets, or on neither. -/
theorem sheet_cases (k : Space) :
    (∃ s < 2, ‖k‖ ∈ panel (1 + 2 * s) ∧ ∀ F, onSheets F k = F s ‖k‖) ∨
    (∀ s < 2, ‖k‖ ∉ panel (1 + 2 * s)) ∧ ∀ F, onSheets F k = 0 := by
  by_cases! h : ∃ s < 2, ‖k‖ ∈ panel (1 + 2 * s)
  --> h : ∃ s < 2, ‖k‖ ∈ panel (1 + 2 * s)
  · exact .inl <| h.imp fun s ⟨lt, on⟩ => ⟨lt, on, by
      --> s : ℕ;  x✝ : s < 2 ∧ ‖k‖ ∈ panel (1 + 2 * s);  lt : s < 2;  on : ‖k‖ ∈ panel (1 + 2 * s)
      --> ⊢ ∀ (F : ℕ → ℝ → ℝ), onSheets F k = ↑(F s ‖k‖)
      simp [onSheets, Set.indicator, panel_eq on, apply_ite Complex.ofReal, lt, -Order.lt_two_iff]⟩
  --> h : ∀ s < 2, ‖k‖ ∉ panel (1 + 2 * s)
  · exact .inr ⟨h, fun F => sum_eq_zero fun s hs => by simp [h s (mem_range.1 hs)]⟩

/-- On the sheets, a continuous factor is bounded. -/
theorem isBdd_onSheets_mul (hρ : ∀ s, Continuous (ρ s)) {g : Space → ℂ} (hg : Continuous g) :
    IsBdd fun k => onSheets ρ k * g k := by
  simp only [onSheets, sum_mul]
  --> ⊢ IsBdd fun k => ∑ i ∈ range 2, ↑((panel (1 + 2 * i)).indicator (ρ i) ‖k‖) * g k
  refine IsBdd.finset_sum fun s _ => ?_
  --> s : ℕ;  x✝ : s ∈ range 2  ⊢ IsBdd fun k => ↑((panel (1 + 2 * s)).indicator (ρ s) ‖k‖) * g k
  convert (isBdd_indicator (measurable_norm (measurableSet_panel (c := 1 + 2 * s)))).mul
    (isBdd_inBall (R := 2 * s + 2) (g := fun k => ρ s ‖k‖ * g k) (by fun_prop)) using 2 with k
  --> k : Space
  --> ⊢ … = (Norm.norm ⁻¹' panel (1 + 2 * s)).indicator (fun x => 1) k * inBall (2 * ↑s + 2) (fun k => ↑(ρ s ‖k‖) * g k) k
  by_cases h : ‖k‖ ∈ panel (1 + 2 * s) <;> simp [h, inBall, mem_panel.1]

theorem isBdd_onSheets (hρ : ∀ s, Continuous (ρ s)) : IsBdd (onSheets ρ) := by
  simpa using isBdd_onSheets_mul hρ (continuous_const (y := 1))

theorem panelHat_eq {c l : ℕ} (h : m ≤ l) (p : ℝ → ℝ) :
    panelHat c l m p k = ((panel c).indicator p ‖k‖ : ℝ) * unitWave m l k := by
  simp [panelHat, unitWave, h]; /-> ⊢ (-1) ^ l * (↑√1.5 / (4 * ↑π)) * (↑((panel c).indicator p ‖k‖) / ↑‖k‖) * sphY l (↑m) (‖k‖⁻¹ • k) = ↑((panel c).indicator p ‖k‖) * ((-1) ^ l * (↑√1.5 / (4 * ↑π)) / ↑‖k‖ * sphY l (↑m) (‖k‖⁻¹ • k)) -/ ring

theorem conj_onSheets : conj (onSheets ρ k) = onSheets ρ k := by simp [onSheets]

/-! ### Tables -/

theorem row_eq_zero {l : ℕ} (h : sea_degrees t ≤ l) (q : ℝ) : row t s l q = 0 := by
  simp [row, sea_terms, h.not_gt]

theorem row_number (t s l b : ℕ) : row t s l (wake_number s b) = wake_row t s l b := by
  simp only [row, wake_number, add_sub_cancel_left, wake_row, wake_zonal, sea_zonal_eq]

theorem isPolynomial_row (h : wake_fits L m t = 1) (hs : s < 2) (l : ℕ) :
    IsPolynomial wake_terms (row t s l) :=
  .sum fun j hj => (((isPolynomial_zonal j).comp (.linear (· - _))).const_mul _).mono
    ((mem_range_le hj).trans ((holds_iff.1 h).2.2.2 s hs l (term_spec hj).2.2.1))

/-- The amplitudes of a table on one sheet. -/
theorem tableHat_eq (h : wake_fits L m t = 1) (on : ‖k‖ ∈ panel (1 + 2 * s)) :
    tableHat t k = ∑ l ∈ range L, row t s l ‖k‖ * unitWave m l k := by
  obtain ⟨rfl, first, lt, -⟩ := holds_iff.1 h
  --> h : wake_fits L (sea_order t) t = 1;  first : sea_first_panel t = 1;  lt : sea_degrees t < L
  --> ⊢ tableHat t k = ∑ l ∈ range L, ↑(row t s l ‖k‖) * unitWave (sea_order t) l k
  rw [tableHat, overTable, sum_eq_single s
    (fun s' _ ne => by simp [sea_panel, first, panelHat_eq_zero (mt (panel_eq on).1 ne)])
    fun h => by simp [sea_terms, mt mem_range.2 h]]
  --> ⊢ ∑ l ∈ range (sea_degrees t), ∑ j ∈ range (sea_terms t s l), ↑(sea_coeff t s l j) * panelHat (sea_panel t s) l (↑(sea_order t)) (sea_profile (sea_panel t s) l j) k = …
  refine sum_subset_zero_on_sdiff (range_mono lt.le) (by simp +contextual [row_eq_zero])
    fun l _ => ?_
  --> l : ℕ;  x✝ : l ∈ range (sea_degrees t)
  --> ⊢ ∑ j ∈ range (sea_terms t s l), ↑(sea_coeff t s l j) * panelHat (sea_panel t s) l (↑(sea_order t)) (sea_profile (sea_panel t s) l j) k = ↑(row t s l ‖k‖) * unitWave (sea_order t) l k
  rw [row, Complex.ofReal_sum, sum_mul]
  --> ⊢ … = ∑ i ∈ range (sea_terms t s l), ↑(sea_coeff t s l i * zonal i (‖k‖ - ↑(1 + 2 * s))) * unitWave (sea_order t) l k
  congr! 1 with j hj
  --> j : ℕ;  hj : j ∈ range (sea_terms t s l)
  --> ⊢ … = ↑(sea_coeff t s l j * zonal j (‖k‖ - ↑(1 + 2 * s))) * unitWave (sea_order t) l k
  simp [sea_panel, first, panelHat_eq (term_spec hj).1, on, profile_eq, mul_assoc]

theorem hasProfiles_tableVec (h : wake_fits L m t = 1) (sheets : sea_sheets t ≤ 2) :
    HasProfiles L m (tableVec t) (row t) := by
  refine ⟨(hasHat_tableVec t).congr fun k => ?_,
    fun s hs l => (isPolynomial_row h hs l).mono le_self_add⟩
  --> k : Space  ⊢ tableHat t k = ∑ l ∈ range L, onSheets (fun x => row t x l) k * unitWave m l k
  obtain ⟨s, -, on, e⟩ | ⟨off, e⟩ := sheet_cases k <;> simp only [e, zero_mul, sum_const_zero]
  --> s : ℕ;  on : ‖k‖ ∈ panel (1 + 2 * s);  e : ∀ (F : ℕ → ℝ → ℝ), onSheets F k = ↑(F s ‖k‖)
  --> ⊢ tableHat t k = ∑ x ∈ range L, ↑(row t s x ‖k‖) * unitWave m x k
  · exact tableHat_eq h on
  --> off : ∀ s < 2, ‖k‖ ∉ panel (1 + 2 * s);  e : ∀ (F : ℕ → ℝ → ℝ), onSheets F k = 0  ⊢ tableHat t k = 0
  · exact sum_eq_zero (s := range _) fun s hs => by
      --> s : ℕ;  hs : s ∈ range (sea_sheets t)
      --> ⊢ ∑ l ∈ range (sea_degrees t), ∑ j ∈ range (sea_terms t s l), ↑(sea_coeff t s l j) * (fun c l j => panelHat c l (↑(sea_order t)) (sea_profile c l j) k) (sea_panel t s) l j = 0
      simp [sea_panel, (holds_iff.1 h).2.1, panelHat_eq_zero (off s (by grind))]

/-- A table, times a polynomial in the wave number on each sheet. -/
theorem hasProfiles_radial (h : wake_fits L m t = 1) (hρ : ∀ s, IsPolynomial 11 (ρ s)) :
    HasProfiles L m (momOp (onSheets ρ) (tableVec t)) fun s l q => ρ s q * row t s l q := by
  refine ⟨((hasHat_tableVec t).mul _ (isBdd_onSheets fun s => (hρ s).continuous)).congr fun k => ?_,
    fun s hs l => ((hρ s).mul (isPolynomial_row h hs l)).mono (by omega)⟩
  --> k : Space
  --> ⊢ onSheets ρ k * tableHat t k = ∑ l ∈ range L, onSheets (fun x q => ρ x q * row t x l q) k * unitWave m l k
  obtain ⟨s, -, on, e⟩ | ⟨-, e⟩ := sheet_cases k <;> simp [e]
  --> s : ℕ;  on : ‖k‖ ∈ panel (1 + 2 * s);  e : ∀ (F : ℕ → ℝ → ℝ), onSheets F k = ↑(F s ‖k‖)
  --> ⊢ ↑(ρ s ‖k‖) * tableHat t k = ∑ x ∈ range L, ↑(ρ s ‖k‖) * ↑(row t s x ‖k‖) * unitWave m x k
  simp only [tableHat_eq h on, mul_sum, mul_assoc]

/-- A component of the gradient of a table (`back = 0`), or a term of a divergence. -/
theorem hasProfiles_derivative (hm : m < 2) (hb : back < 2) (h : wake_fits L (m * back) t = 1)
    (hρ : ∀ s, IsPolynomial 10 (ρ s)) :
    HasProfiles L (m * (1 - back)) (momOp (fun k => onSheets ρ k * component m back k) (tableVec t))
      fun s l q => ρ s q * (q * (wake_step m back l * row t s (l - 1) q +
        wake_step m (1 - back) (l + 1) * row t s (l + 1) q)) := by
  refine ⟨((hasHat_tableVec t).mul _ (isBdd_onSheets_mul (hρ · |>.continuous) (by fun_prop))).congr
      fun k => ?_,
    fun s hs l => ((hρ s).mul ((IsPolynomial.linear (·)).mul
      (((isPolynomial_row h hs _).const_mul _).add ((isPolynomial_row h hs _).const_mul _)))).mono
      (by omega)⟩
  --> k : Space
  --> ⊢ onSheets ρ k * (component m back) k * tableHat t k = ∑ l ∈ range L, onSheets (fun x q => ρ x q * (q * (wake_step m back l * row t x (l - 1) q + wake_step m (1 - back) (l + 1) * row t x (l + 1) q))) k * unitWave (m * (1 - back)) l k
  obtain ⟨s, -, on, e⟩ | ⟨-, e⟩ := sheet_cases k <;> simp only [e, zero_mul, sum_const_zero]
  -- Sum by parts. Nothing is left at either end.
  --> s : ℕ;  on : ‖k‖ ∈ panel (1 + 2 * s);  e : ∀ (F : ℕ → ℝ → ℝ), onSheets F k = ↑(F s ‖k‖)
  --> ⊢ ↑(ρ s ‖k‖) * (component m back) k * tableHat t k = ∑ x ∈ range L, ↑(ρ s ‖k‖ * (‖k‖ * (wake_step m back x * row t s (x - 1) ‖k‖ + wake_step m (1 - back) (x + 1) * row t s (x + 1) ‖k‖))) * unitWave (m * (1 - back)) x k
  have lt := (holds_iff.1 h).2.2.1
  --> lt : sea_degrees t < L
  rw [tableHat_eq h on, mul_sum, ← sub_eq_zero, ← sum_sub_distrib]
  --> ⊢ ∑ x ∈ range L, (↑(ρ s ‖k‖) * (component m back) k * (↑(row t s x ‖k‖) * unitWave (m * back) x k) - …) = 0
  refine (sum_range_induction _
    (fun l => (ρ s ‖k‖ * ‖k‖ : ℂ) *
      (wake_step m back l * row t s (l - 1) ‖k‖ * unitWave (m * (1 - back)) l k -
        wake_step m (1 - back) l * row t s l ‖k‖ * unitWave (m * (1 - back)) (l - 1) k))
    (by simp [wake_step]) L fun l _ => ?_).trans
    (by simp [row_eq_zero lt.le, row_eq_zero (Nat.le_sub_one_of_lt lt)])
  --> l : ℕ;  x✝ : l < L  ⊢ (long)
  push_cast
  linear_combination -ρ s ‖k‖ * row t s l ‖k‖ * component_mul_unitWave hm hb l k

namespace HasProfiles

variable (h : HasProfiles L m v F)
include h

theorem add (c : ℝ) (h' : HasProfiles L m w G) :
    HasProfiles L m (v + (c : ℂ) • w) fun s l q => F s l q + c * G s l q :=
  ⟨(h.hasHat.add (h'.hasHat.smul c)).congr fun k => by
      --> ⊢ ∑ l ∈ range L, onSheets (fun x => F x l) k * unitWave m l k + ↑c * ∑ l ∈ range L, onSheets (fun x => G x l) k * unitWave m l k = ∑ l ∈ range L, onSheets (fun x q => F x l q + c * G x l q) k * unitWave m l k
      obtain ⟨s, -, -, e⟩ | ⟨-, e⟩ := sheet_cases k <;>
        simp [e, add_mul, sum_add_distrib, mul_sum, mul_assoc],
    fun s hs l => ((h.isPoly s hs l).add ((h'.isPoly s hs l).const_mul c)).mono (by simp)⟩

theorem sub (h' : HasProfiles L m w G) :
    HasProfiles L m (v - w) fun s l q => F s l q - G s l q := by
  simpa [sub_eq_add_neg] using h.add (-1) h'

/-- **The norm**, by Plancherel's theorem and Fejér's rule. -/
theorem norm_le {x : ℕ → ℕ → ℕ → ℝ} (e : ∀ s l b, F s l (wake_number s b) = x s l b) :
    ‖v‖ ≤ √(∑ s ∈ range 2, ∑ l ∈ range L, ∑ b ∈ range wake_nodes, wake_weight b * x s l b ^ 2) := by
  have rule (s) (hs : s ∈ range 2) (l) : ∑ b ∈ range wake_nodes, wake_weight b * x s l b ^ 2 =
      (∫ q in panel (1 + 2 * s), F s l q * F s l q) / 2 := by
    simp only [← e, ← sq]
    --> ⊢ ∑ x ∈ range wake_nodes, wake_weight x * F s l (wake_number s x) ^ 2 = (∫ (q : ℝ) in panel (1 + 2 * s), F s l q ^ 2) / 2
    rw [integral_panel (by omega), mul_div_cancel_left₀ _ two_ne_zero]
    --> ⊢ … = intervalMean fun x => F s l (↑(1 + 2 * s) + x) ^ 2
    exact (((h.isPoly s (mem_range.1 hs) l).comp (.linear (_ + ·))).pow 2).fejer
      (by simp [wake_nodes])
  let S := {i ∈ range 2 ×ˢ range L | m ≤ i.2}
  have low {i} (hi : i ∈ S) : (m : ℤ).natAbs ≤ i.2 := (mem_filter.1 hi).2
  have smooth {i} (hi : i ∈ S) := (h.isPoly i.1 (by grind) i.2).continuous
  --> smooth : ∀ {i : ℕ × ℕ}, i ∈ S → Continuous (F i.1 i.2)
  rw [h.hasHat.unique
      (.sum (s := S) fun i hi => hasHat_panelVec (c := 1 + 2 * i.1) (low hi) (smooth hi))
      fun k => ?_,
    norm_eq_sqrt_re_inner (𝕜 := ℂ)]
  --> ⊢ √(RCLike.re ⟪∑ i ∈ S, panelVec (1 + 2 * i.1) i.2 (↑m) (F i.1 i.2), ∑ i ∈ S, panelVec (1 + 2 * i.1) i.2 (↑m) (F i.1 i.2)⟫) ≤ …
  · simp +contextual only [rule]
    --> ⊢ … ≤ √(∑ x ∈ range 2, ∑ x_1 ∈ range L, (∫ (q : ℝ) in panel (1 + 2 * x), F x x_1 q * F x x_1 q) / 2)
    rw [← sum_product', sum_inner, map_sum]
    --> ⊢ √(∑ x ∈ S, RCLike.re ⟪panelVec (1 + 2 * x.1) x.2 (↑m) (F x.1 x.2), …⟫) ≤ √(∑ x ∈ range 2 ×ˢ range L, (∫ (q : ℝ) in panel (1 + 2 * x.1), F x.1 x.2 q * F x.1 x.2 q) / 2)
    refine sqrt_le_sqrt (le_of_eq_of_le (sum_congr rfl fun i hi => ?_)
      (sum_le_sum_of_subset_of_nonneg (filter_subset ..) fun _ _ _ =>
        div_nonneg (integral_nonneg fun _ => mul_self_nonneg _) zero_le_two))
    --> i : ℕ × ℕ;  hi : i ∈ S
    --> ⊢ RCLike.re ⟪…, ∑ i ∈ S, panelVec (1 + 2 * i.1) i.2 (↑m) (F i.1 i.2)⟫ = (∫ (q : ℝ) in panel (1 + 2 * i.1), F i.1 i.2 q * F i.1 i.2 q) / 2
    rw [inner_sum,
      sum_congr rfl fun j hj => inner_panelVec (low hi) (smooth hi) (low hj) (smooth hj) (by omega)]
    --> ⊢ RCLike.re (∑ j ∈ S, ↑(if 1 + 2 * i.1 = 1 + 2 * j.1 ∧ i.2 = j.2 ∧ ↑m = ↑m then (∫ (q : ℝ) in panel (1 + 2 * i.1), F i.1 i.2 q * F j.1 j.2 q) / 2 else 0)) = …
    simp [← Prod.ext_iff, hi]
  --> k : Space
  --> ⊢ ∑ l ∈ range L, onSheets (fun x => F x l) k * unitWave m l k = ∑ i ∈ S, panelHat (1 + 2 * i.1) i.2 (↑m) (F i.1 i.2) k
  · simp +contextual only [S, sum_filter, sum_product_right, panelHat_eq, onSheets, sum_mul]
    --> ⊢ ∑ x ∈ range L, ∑ i ∈ range 2, ↑((panel (1 + 2 * i)).indicator (F i x) ‖k‖) * unitWave m x k = ∑ x ∈ range L, ∑ x_1 ∈ range 2, if m ≤ x then ↑((panel (1 + 2 * x_1)).indicator (F x_1 x) ‖k‖) * unitWave m x k else 0
    simp +contextual [unitWave]

end HasProfiles

end Jellium.Sharp.Wake

end

end Jellium.Upper.Sharp.Wake.Row

section Jellium.Upper.Sharp.Wake.Wake

/-!
# The wake of a field

In second order a kick has acted twice, and the sea has blocked the state in between. This depends
mostly on the energies of particle and hole. So besides the local pairs we give each field a *wake*,
whose pairs are weighted with the sum of those energies, less its mean. Wakes move with their
fields, and no local field sees them. The adjoint map `wakeAdjoint` gives the *trail* of an
amplitude.

A pair has the momentum `q`, and its hole has `h`. The weight is linear in `2 h² - 1 + 2 q · h`, so
it is a sum of six products of a function of `q` and a function of `h`. The main statements are
`inner_transported_wake`, `wakeAdjoint_wake` and `wakeAdjoint_amplitude`.

This folder improves the amplitude `K` for two kicks to share a pair. The folder `Sea` writes each
kick's amplitude as a local field plus a rest `Y`, and `K` contains the overlap of the two rests. In
practice `Y` is mostly another field with weighted pairs, which this file defines. `Sea/Crescent`,
`Sea/Moments` and `Row` supply the integrals for that, and `Main` has the result.
-/

open MeasureTheory Real Finset Numerics Jellium.Math Jellium.Kick Jellium.Dipoles Jellium.Sharp.Sea
open scoped Shortcuts ComplexConjugate ComplexInnerProductSpace

noncomputable section

namespace Jellium.Sharp.Wake

/-- The weight of a pair in a wake. -/
def weight (q h : Space) : ℂ := onSheets wake_slope q * energySum q h - onSheets wake_offset q

/-- A component of the momentum, times the slope of the weight. -/
def drift (m back : ℕ) : Op := momOp fun k => onSheets wake_slope k * component m back k

/-- The wake of a field. -/
def wake (v : Orbital) : Op :=
  excite (momOp (onSheets wake_slope) v) * holeEnergy - excite (momOp (onSheets wake_offset) v) +
    ∑ m ∈ range 2, ∑ back ∈ range 2, excite (drift m back v) * star (seaOp (component m back))

/-- What wakes see of an amplitude. -/
def wakeAdjoint (A : Op) : Orbital :=
  momOp (onSheets wake_slope) (diagonal (A * holeEnergy)) -
    momOp (onSheets wake_offset) (diagonal A) +
    ∑ m ∈ range 2, ∑ back ∈ range 2, drift m (1 - back) (diagonal (A * seaOp (component m back)))

variable {v : Orbital} {A B : Op} {f u : Space → ℂ} {m back : ℕ}

/-! ### The weights -/

open Polynomial in
/-- On each sheet, all three functions are polynomials. -/
theorem isPolynomial_weights (s : ℕ) :
    IsPolynomial 2 (wake_slope s) ∧
    IsPolynomial 11 (wake_offset s) ∧ IsPolynomial 11 (wake_gram s) := by
  have slope : IsPolynomial 2 (wake_slope s) := by
    unfold wake_slope; split_ifs
    --> h✝ : s = 0  ⊢ IsPolynomial 2 fun q => 3 / 4 - q ^ 2 / 16
    exacts [⟨C (3 / 4) - C 16⁻¹ * X ^ 2, by compute_degree, by simp [div_eq_inv_mul]⟩,
      .mono (.const _) zero_le]
  refine ⟨slope, ?_, slope.mul (k := 9) ?_⟩
  --> ⊢ IsPolynomial 11 (wake_offset s)
  · unfold wake_offset; split_ifs
    --> h✝ : s = 0  ⊢ IsPolynomial 11 fun q => 3 / 4 - 5 / 16 * q ^ 2 + 3 / 80 * q ^ 4
    exacts [⟨C (3 / 4) - C (5 / 16) * X ^ 2 + C (3 / 80) * X ^ 4, by compute_degree!, by simp⟩,
      .mono (.const _) zero_le]
  --> ⊢ IsPolynomial 9 fun x => if s = 0 then x ^ 3 * (3 / 8 - 3 / 160 * x ^ 2 - 5 / 896 * x ^ 4 + 9 / 89600 * x ^ 6) else x ^ 2 / 5 + 12 / 175
  · split_ifs
    --> h✝ : s = 0
    --> ⊢ IsPolynomial 9 fun x => x ^ 3 * (3 / 8 - 3 / 160 * x ^ 2 - 5 / 896 * x ^ 4 + 9 / 89600 * x ^ 6)
    exacts [⟨X ^ 3 *
          (C (3 / 8) - C (3 / 160) * X ^ 2 - C (5 / 896) * X ^ 4 + C (9 / 89600) * X ^ 6),
        by compute_degree, by simp⟩,
      ⟨C 5⁻¹ * X ^ 2 + C (12 / 175), by compute_degree!, by simp [div_eq_inv_mul]⟩]

@[fun_prop]
theorem isBdd_slope : IsBdd (onSheets wake_slope) :=
  isBdd_onSheets (isPolynomial_weights · |>.1.continuous)

@[fun_prop]
theorem isBdd_offset : IsBdd (onSheets wake_offset) :=
  isBdd_onSheets (isPolynomial_weights · |>.2.1.continuous)

theorem isBdd_drift : IsBdd fun k => onSheets wake_slope k * component m back k :=
  isBdd_onSheets_mul (isPolynomial_weights · |>.1.continuous) (by fun_prop)

/-- We chose the slope so that no term of a trail magnifies errors. -/
theorem norm_weights_le (k : Space) :
    ‖onSheets wake_slope k‖ ≤ 3 / 4 ∧
    ‖onSheets wake_offset k‖ ≤ 3 / 4 ∧ ‖onSheets wake_slope k‖ * ‖k‖ ≤ 1 := by
  obtain ⟨s, lt, on, e⟩ | ⟨-, e⟩ := sheet_cases k
  swap; /-> e : ∀ (F : ℕ → ℝ → ℝ), onSheets F k = 0 -/ · norm_num [e]
  --> s : ℕ;  lt : s < 2;  on : ‖k‖ ∈ panel (1 + 2 * s);  e : ∀ (F : ℕ → ℝ → ℝ), onSheets F k = ↑(F s ‖k‖)
  simp only [e, Complex.norm_real, norm_eq_abs]
  --> ⊢ |wake_slope s ‖k‖| ≤ 3 / 4 ∧ |wake_offset s ‖k‖| ≤ 3 / 4 ∧ |wake_slope s ‖k‖| * ‖k‖ ≤ 1
  generalize ‖k‖ = q at on
  --> q : ℝ;  on : q ∈ panel (1 + 2 * s)
  --> ⊢ |wake_slope s q| ≤ 3 / 4 ∧ |wake_offset s q| ≤ 3 / 4 ∧ |wake_slope s q| * q ≤ 1
  obtain ⟨lo, hi⟩ := mem_panel.1 on
  --> lo : 2 * ↑s < q;  hi : q < 2 * ↑s + 2
  interval_cases s <;> norm_num [wake_slope, wake_offset] at lo hi ⊢
  --> lt : 0 < 2;  e : ∀ (F : ℕ → ℝ → ℝ), onSheets F k = ↑(F 0 ‖k‖);  on : q ∈ panel (1 + 2 * 0)
  --> lo : 0 < q;  hi : q < 2
  --> ⊢ |3 / 4 - q ^ 2 / 16| ≤ 3 / 4 ∧ |3 / 4 - 5 / 16 * q ^ 2 + 3 / 80 * q ^ 4| ≤ 3 / 4 ∧ |3 / 4 - q ^ 2 / 16| * q ≤ 1
  · have square : q ^ 2 ≤ 4 := by nlinarith
    rw [abs_of_nonneg (by linarith), abs_le]
    --> ⊢ 3 / 4 - q ^ 2 / 16 ≤ 3 / 4 ∧ (-(3 / 4) ≤ … ∧ 3 / 4 - 5 / 16 * q ^ 2 + 3 / 80 * q ^ 4 ≤ 3 / 4) ∧ (3 / 4 - q ^ 2 / 16) * q ≤ 1
    and_intros <;> nlinarith [sq_nonneg q, sq_nonneg (q - 2)]
  --> lt : 1 < 2;  e : ∀ (F : ℕ → ℝ → ℝ), onSheets F k = ↑(F 1 ‖k‖);  on : q ∈ panel (1 + 2 * 1)
  --> lo : 2 < q;  hi : q < 4  ⊢ 1 / 4 * q ≤ 1
  · linarith

theorem norm_drift_le (h : back < 2) : ‖drift m back‖ ≤ 1 :=
  norm_momOp_le
    (fun k => by grw [norm_mul, norm_component_le h, (norm_weights_le k).2.2]) isBdd_drift

/-- **The weights have the mean 0**, and the squared norm `wake_gram`. -/
theorem integral_weight (x y : ℝ) :
    ∀ q, ∫ h in crescent q, conj (weight q h) * (x * weight q h + y) =
      4 * π / 3 * (x * onSheets wake_gram q) := forall_polar fun q hq ω => by
  --> ⊢ ∫ (h : Space) in crescent (q • ↑ω), (starRingEnd ℂ) (weight (q • ↑ω) h) * (↑x * weight (q • ↑ω) h + ↑y) = 4 * ↑π / 3 * (↑x * onSheets wake_gram (q • ↑ω))
  obtain ⟨s, lt, on, e⟩ | ⟨-, e⟩ := sheet_cases (q • ω)
  swap; /-> e : ∀ (F : ℕ → ℝ → ℝ), onSheets F (q • ↑ω) = 0 -/ · simp [weight, e]
  --> s : ℕ;  lt : s < 2;  on : ‖q • ↑ω‖ ∈ panel (1 + 2 * s)
  --> e : ∀ (F : ℕ → ℝ → ℝ), onSheets F (q • ↑ω) = ↑(F s ‖q • ↑ω‖)
  rw [ω.norm_smul, abs_of_nonneg hq] at on e
  --> on : q ∈ panel (1 + 2 * s);  e : ∀ (F : ℕ → ℝ → ℝ), onSheets F (q • ↑ω) = ↑(F s q)
  simp only [weight, e, map_sub, map_mul, Complex.conj_ofReal]
  --> ⊢ ∫ (h : Space) in crescent (q • ↑ω), (↑(wake_slope s q) * ↑(energySum (q • ↑ω) h) - ↑(wake_offset s q)) * (↑x * (↑(wake_slope s q) * ↑(energySum (q • ↑ω) h) - ↑(wake_offset s q)) + ↑y) = 4 * ↑π / 3 * (↑x * ↑(wake_gram s q))
  norm_cast
  --> ⊢ ∫ (x_1 : Space) in crescent (q • ↑ω), (wake_slope s q * energySum (q • ↑ω) x_1 - wake_offset s q) * (x * (wake_slope s q * energySum (q • ↑ω) x_1 - wake_offset s q) + y) = 4 * π / 3 * (x * wake_gram s q)
  let a := wake_slope s q
  let b := wake_offset s q
  convert crescent_moments (panel_subset on) ω (b * (x * b - y)) (a * (y - 2 * x * b)) (x * a ^ 2)
    using 2
  --> ⊢ (fun x_1 => …) = fun h => b * (x * b - y) + a * (y - 2 * x * b) * energySum (q • ↑ω) h + x * a ^ 2 * energySum (q • ↑ω) h ^ 2
  · ext; /-> x✝ : Space  ⊢ (wake_slope s q * energySum (q • ↑ω) x✝ - wake_offset s q) * (x * (wake_slope s q * energySum (q • ↑ω) x✝ - wake_offset s q) + y) = b * (x * b - y) + a * (y - 2 * x * b) * energySum (q • ↑ω) x✝ + x * a ^ 2 * energySum (q • ↑ω) x✝ ^ 2 -/ ring
  --> ⊢ x * wake_gram s q = (b * (x * b - y) + x * a ^ 2) * (3 / 4 * min q 2 - min q 2 ^ 3 / 16) + a * (y - 2 * x * b) * (3 / 4 * min q 2 - 5 / 16 * min q 2 ^ 3 + 3 / 80 * min q 2 ^ 5) + x * a ^ 2 * (7 / 40 * min q 2 ^ 5 - 27 / 1120 * min q 2 ^ 7 + 4 / 5 * (q ^ 2 - min q 2 ^ 2))
  obtain ⟨lo, hi⟩ := mem_panel.1 on
  --> lo : 2 * ↑s < q;  hi : q < 2 * ↑s + 2
  subst a b
  --> ⊢ x * wake_gram s q = (wake_offset s q * (x * wake_offset s q - y) + x * wake_slope s q ^ 2) * … + wake_slope s q * (y - 2 * x * wake_offset s q) * … + x * wake_slope s q ^ 2 * …
  interval_cases s <;> norm_num at lo hi <;>
    norm_num [wake_gram, wake_slope, wake_offset, lo.le, hi.le] <;> ring

/-! ### Wakes and trails -/

/-- The six terms of a wake add up to its weight. -/
theorem hasKernel_wake (hv : HasHat v f) : HasKernel (wake v) fun q h => f q * weight q h := by
  have part (m back) :=
    HasKernel.ofField (hv.mul _ (@isBdd_drift m back)) fun h => conj (component m back h)
  --> part : ∀ (m back : ℕ), HasKernel (excite ((momOp fun k => onSheets wake_slope k * (component m back) k) v) * seaOp fun h => (starRingEnd ℂ) ((component m back) h)) fun q h => onSheets wake_slope q * (component m back) q * f q * (starRingEnd ℂ) ((component m back) h)
  have energy := HasKernel.ofField (hv.mul (onSheets wake_slope)) fun h => (2 * ‖h‖ ^ 2 - 1 : ℝ)
  --> energy : HasKernel (excite ((momOp (onSheets wake_slope)) v) * seaOp fun h => ↑(2 * ‖h‖ ^ 2 - 1)) fun q h => onSheets wake_slope q * f q * ↑(2 * ‖h‖ ^ 2 - 1)
  have all := (energy.add (hasKernel_excite ((hv.mul (onSheets wake_offset)).smul (-1)))).add
    (((part 0 0).add (part 0 1)).add ((part 1 0).add (part 1 1)))
  convert all.congr fun q h => ?_
  · simp [wake, sum_range_succ, drift, holeEnergy, star_seaOp (map_continuous _), sub_eq_add_neg]
  --> q h : Space  ⊢ (long)
  · have sum := sum_components q h
    --> sum : ∑ m ∈ range 2, ∑ back ∈ range 2, (component m back) q * (starRingEnd ℂ) ((component m back) h) = 2 * ↑(inner ℝ q h)
    --> ⊢ (long)
    push_cast [sum_range_succ, sum_range_zero, weight, energySum] at sum ⊢
    --> sum : 0 + (0 + (component 0 0) q * (starRingEnd ℂ) ((component 0 0) h) + (component 0 1) q * (starRingEnd ℂ) ((component 0 1) h)) + (0 + (component 1 0) q * (starRingEnd ℂ) ((component 1 0) h) + (component 1 1) q * (starRingEnd ℂ) ((component 1 1) h)) = 2 * ↑(inner ℝ q h)
    --> ⊢ (long)
    linear_combination onSheets wake_slope q * f q * sum

/-- The trail is the adjoint of the wake. -/
theorem inner_wake (hA : IsHS A) (out : 𝐏 * A = 0) (v : Orbital) :
    ⟪hsMatrix (wake v), hsMatrix A⟫ = ⟪v, wakeAdjoint A⟫ := by
  have adjoint {g} (hg : IsBdd g) (w) : ⟪momOp g v, w⟫ = ⟪v, momOp (fun k => conj (g k)) w⟫ := by
    rw [← inner_star_apply, star_momOp]
  simp only [wake, wakeAdjoint, map_add, map_sub, map_sum, inner_add_left, inner_sub_left,
    sum_inner, inner_add_right, inner_sub_right, inner_sum]
  refine congrArg₂ _ (congrArg₂ _ ?_ ?_) (sum_congr rfl fun m _ => sum_congr rfl fun back hb => ?_)
  --> ⊢ ⟪hsMatrix (excite ((momOp (onSheets wake_slope)) v) * holeEnergy), hsMatrix A⟫ = ⟪v, (momOp (onSheets wake_slope)) (diagonal (A * holeEnergy))⟫
  · rw [holeEnergy, inner_weighted hA out, adjoint isBdd_slope]
    --> ⊢ ⟪v, (momOp fun k => (starRingEnd ℂ) (onSheets wake_slope k)) (diagonal (A * seaOp fun h => (starRingEnd ℂ) ↑(2 * ‖h‖ ^ 2 - 1)))⟫ = ⟪v, (momOp (onSheets wake_slope)) (diagonal (A * seaOp fun k => ↑(2 * ‖k‖ ^ 2 - 1)))⟫
    simp only [conj_onSheets, Complex.conj_ofReal]
  --> ⊢ ⟪hsMatrix (excite ((momOp (onSheets wake_offset)) v)), hsMatrix A⟫ = ⟪v, (momOp (onSheets wake_offset)) (diagonal A)⟫
  · simp only [inner_hsMatrix (isHS_excite _) hA, hsInner_excite hA out, adjoint isBdd_offset,
      conj_onSheets]
  --> m : ℕ;  x✝ : m ∈ range 2;  back : ℕ;  hb : back ∈ range 2
  --> ⊢ ⟪hsMatrix (excite ((drift m back) v) * star (seaOp ⇑(component m back))), hsMatrix A⟫ = ⟪v, (drift m (1 - back)) (diagonal (A * seaOp ⇑(component m back)))⟫
  · rw [star_seaOp, inner_weighted hA out, drift, adjoint isBdd_drift]
    --> ⊢ ⟪v, (momOp fun k => (starRingEnd ℂ) (onSheets wake_slope k * (component m back) k)) (diagonal (A * seaOp fun h => (starRingEnd ℂ) ((starRingEnd ℂ) ((component m back) h))))⟫ = …
    simp only [map_mul, conj_onSheets, Complex.conj_conj, drift, ← conj_component (mem_range.1 hb)]

theorem wakeAdjoint_sub : wakeAdjoint (A - B) = wakeAdjoint A - wakeAdjoint B := by
  simp only [wakeAdjoint, sub_mul, map_sub, sum_sub_distrib]; abel

/-- The trail of a combination of a field's wake and its local pairs. -/
theorem wakeAdjoint_eq (hv : HasHat v f) (x y : ℝ)
    (hA : HasKernel A fun q h => f q * (x * weight q h + y)) :
    wakeAdjoint A = (x : ℂ) • momOp (onSheets wake_gram) v := ext_inner_waves fun w g hw => by
  --> ⊢ ⟪w, wakeAdjoint A⟫ = ⟪w, ↑x • (momOp (onSheets wake_gram)) v⟫
  rw [← inner_wake hA.isHS hA.proj_mul, (hasKernel_wake hw).inner hA,
    hw.inner ((hv.mul _ (isBdd_onSheets (isPolynomial_weights · |>.2.2.continuous))).smul _),
    ← integral_const_mul]
  --> ⊢ ∫ (q : Space), ∫ (h : Space) in crescent q, (starRingEnd ℂ) (g q * weight q h) * (f q * (↑x * weight q h + ↑y)) = ∫ (a : Space), 4 * ↑π / 3 * ((starRingEnd ℂ) (g a) * (↑x * (onSheets wake_gram a * f a)))
  congr 1 with q
  --> q : Space  ⊢ … = 4 * ↑π / 3 * ((starRingEnd ℂ) (g q) * (↑x * (onSheets wake_gram q * f q)))
  simp only [map_mul, mul_mul_mul_comm _ _ (f q), integral_const_mul, integral_weight]
  --> ⊢ (starRingEnd ℂ) (g q) * f q * (4 * ↑π / 3 * (↑x * onSheets wake_gram q)) = …
  ring

/-- Wakes are orthogonal to the pairs of any local field. -/
theorem wakeAdjoint_excite (hv : HasHat v f) : wakeAdjoint (excite v) = 0 := by
  simpa using wakeAdjoint_eq hv 0 1 ((hasKernel_excite hv).congr (by simp))

/-- The trail of a wake is its field, with a known factor for each wave number. -/
theorem wakeAdjoint_wake (hv : HasHat v f) :
    wakeAdjoint (wake v) = momOp (onSheets wake_gram) v := by
  simpa using wakeAdjoint_eq hv 1 0 ((hasKernel_wake hv).congr (by simp))

/-- **A wake moves with its field.** -/
theorem inner_transported_wake (hv : HasHat v f) (hA : IsHS A) (out : 𝐏 * A = 0)
    (T T' : RigidMotion) :
    ⟪hsMatrix (transported T (wake v)), hsMatrix (transported T' A)⟫ =
      ⟪transport T v, transport T' (wakeAdjoint A)⟫ := by
  have own := (hasKernel_wake hv).move T
  --> own : HasKernel ((transported T) (wake v)) fun q h => fourierWave q (-T 0) * (f ((AffineIsometryEquiv.linearIsometryEquiv T).symm q) * weight ((AffineIsometryEquiv.linearIsometryEquiv T).symm q) ((AffineIsometryEquiv.linearIsometryEquiv T).symm h))
  rw [← T'.symm_symm, ← inner_transported own.isHS hA, T'.symm_symm,
    (own.move _).unique ((hasKernel_wake ((hv.transport T).transport T'.symm)).congr fun q h => ?_),
    inner_wake hA out, ← inner_transport _ _ T', transport_transport_symm]
  --> q h : Space  ⊢ (long)
  simp only [weight, onSheets, energySum, LinearIsometryEquiv.norm_map,
    LinearIsometryEquiv.inner_map_map, mul_assoc]

/-! ### The trail of a kick -/

/-- One term of `div (u grad n)`, times the slope of the weight. -/
def flux (u : Space → ℂ) (n : Orbital) (m back : ℕ) : Orbital :=
  drift m (1 - back) (mulOp u (momOp (inBall 2 (component m back)) n))

/-- **The trail of an amplitude** needs only two diagonals of `M = T⁻¹ - 1`. -/
theorem wakeAdjoint_amplitude (hu : IsWeakKick 1 u) :
    letI M := seaInverse 1 u - 1
    wakeAdjoint (amplitude 1 u) =
      momOp (onSheets wake_slope) (mulOp u (diagonal (M * holeEnergy)) + (5⁻¹ : ℂ) • kickVec u) -
        momOp (onSheets wake_offset) (diagonal (amplitude 1 u)) -
        (2⁻¹ : ℂ) • ∑ m ∈ range 2, ∑ back ∈ range 2, flux u (diagonal M) m back := by
  obtain ⟨hs, sea, -⟩ := inverse_in_sea hu
  -- We use `Z = u M + (u - 1) P`. In the second term, the hole is averaged over the whole sea.
  --> hs : IsHS (seaInverse 1 u - 1);  sea : 𝐏 * (seaInverse 1 u - 1) = seaInverse 1 u - 1
  have split {b} (hb : Continuous b) := congr(diagonal ($(amplitude_eq hu) * seaOp b))
  --> split : ∀ {b : Space → ℂ}, Continuous b → diagonal (amplitude 1 u * seaOp b) = diagonal ((mulOp u * (seaInverse 1 u - 1) + localOp (kickVec u)) * seaOp b)
  simp +contextual only [add_mul, map_add, mul_assoc (mulOp u), diagonal_localOp_mul,
    diagonal_mulOp hu.memLp (hs.mul_right _)] at split
  --> split : ∀ {b : Space → ℂ}, Continuous b → diagonal (amplitude 1 u * seaOp b) = (mulOp u) (diagonal ((seaInverse 1 u - 1) * seaOp b)) + (3 / (4 * ↑π) * ∫ (h : Space) in Metric.ball 0 1, b h) • kickVec u
  have odd (ℓ : Space →L[ℝ] ℂ) : ∫ h in Metric.ball 0 1, ℓ h = 0 := by
    rw [← integral_inBall, ← CharZero.neg_eq_self_iff, ← integral_neg, ← integral_neg_eq_self]
    --> ⊢ ∫ (x : Space), -inBall 1 (⇑ℓ) (-x) = ∫ (h : Space), inBall 1 (⇑ℓ) h
    simp [inBall, neg_ite]
  have mean : 3 / (4 * π) * ∫ h : Space in Metric.ball 0 1, ((2 * ‖h‖ ^ 2 - 1 : ℝ) : ℂ) = 5⁻¹ := by
    rw [integral_complex_ofReal, integral_ball_comp_norm zero_le_one fun r => 2 * r ^ 2 - 1]
    --> ⊢ 3 / (4 * ↑π) * ↑(4 * π * ∫ (r : ℝ) in 0..1, r ^ 2 * (2 * r ^ 2 - 1)) = 5⁻¹
    norm_num [mul_sub, mul_left_comm _ (2 : ℝ), ← pow_add]
    --> ⊢ 3 / (4 * ↑π) * (4 * ↑π * (1 / 15)) = 1 / 5
    field
  -- In the first, its momentum becomes a gradient, because `M` carries no current.
  rw [wakeAdjoint, holeEnergy, split (by fun_prop), mean, sub_eq_add_neg _ (_ • _), ← neg_smul]
  simp only [split (map_continuous _), odd, diagonal_current hs sea (inverse_symm hu), mul_zero,
    zero_smul, add_zero, map_smul, smul_sum, flux]

end Jellium.Sharp.Wake

end

end Jellium.Upper.Sharp.Wake.Wake

section Jellium.Upper.Sharp.Wake.Main

/-!
# The overlap of two nonlocal amplitudes

We choose a wake with the same trail as the amplitude. Then what it leaves is orthogonal to all
wakes, wherever they are. So the overlap of two amplitudes is that of a field and a trail, up to the
product of the two rests.

If `Λ` makes the wake of a field, and `Λ† Λ ξ = Λ† Y` for both kicks, then

    |tr Y† Y' - ⟪ξ, Λ† Y'⟫| ≤ ‖Y - Λ ξ‖ ‖Y' - Λ ξ'‖.

`ξ` is table 3 of `Wakes.py`, and the trail `Λ† Y` is table 2. The main statement,
`norm_inner_nonlocal_sub`, adds their errors.
-/

open Real Finset Numerics Jellium.Math Jellium.Kick Jellium.Dipoles Jellium.Sharp.Sea
open scoped Shortcuts ComplexConjugate ComplexInnerProductSpace

noncomputable section

namespace Jellium.Sharp.Wake

/-- The assertion of `Wakes.py`: each kick either has no wake, or valid tables for it. -/
def WakeChecks : Prop := ∀ p < sea_kicks, sea_energy_table p = 0 ∨ wake_holds p = 1

/-- The orbital with the conjugate amplitudes. -/
def twin (v : Orbital) : Orbital := inversion (bar v)

variable {p q m back L : ℕ} {v w n : Orbital} {f u : Space → ℂ} {F : ℕ → ℕ → ℝ → ℝ}

/-! ### The two circular components are twins -/

theorem hasHat_twin (h : HasHat v f) : HasHat (twin v) fun k => conj (f k) :=
  (h.conjugate.transport _).congr (by simp [fourierWave_zero])

theorem isometry_twin : Isometry twin :=
  .of_dist_eq fun v w => by simp only [dist_eq_norm, twin, ← map_sub, norm_inversion, norm_bar_sub]

theorem norm_twin_sub (h : twin w = w) : ‖twin v - w‖ = ‖v - w‖ := by
  simpa only [h, dist_eq_norm] using isometry_twin.dist_eq v w

theorem twin_momOp (hf : IsBdd f) (v : Orbital) :
    twin (momOp f v) = momOp (fun k => conj (f k)) (twin v) :=
  have := isometry_twin.continuous
  HasHat.induction v (isClosed_eq (by fun_prop) (by fun_prop)) fun _ _ h =>
    (hasHat_twin (h.mul f)).unique ((hasHat_twin h).mul _) (by simp)

theorem twin_flux (hu : IsOdd u) : twin (flux u n m 1) = flux u (twin n) m 0 := by
  have kick (v) : twin (mulOp u v) = mulOp u (twin v) := (exists_hasValues v).elim fun _ h =>
    (h.mul hu.memLp).conjugate.inversion.unique
      (h.conjugate.inversion.mul hu.memLp) (by simp [hu.neg])
  rw [flux, drift, twin_momOp isBdd_drift, kick, twin_momOp (by fun_prop),
    ← star_momOp (g := inBall _ _), star_momOp_inBall]
  --> ⊢ (momOp fun k => (starRingEnd ℂ) (onSheets wake_slope k * (component m (1 - 1)) k)) ((mulOp u) ((momOp (inBall 2 fun k => (starRingEnd ℂ) ((component m 1) k))) (twin n))) = flux u (twin n) m 0
  simp [flux, drift, conj_onSheets, conj_component]

theorem HasProfiles.twin_eq (h : HasProfiles L 0 v F) : twin v = v :=
  (hasHat_twin h.hasHat).unique h.hasHat fun k => by
    --> ⊢ (starRingEnd ℂ) (∑ l ∈ range L, onSheets (fun x => F x l) k * unitWave 0 l k) = ∑ l ∈ range L, onSheets (fun x => F x l) k * unitWave 0 l k
    simp [conj_onSheets, unitWave, sphY, solidY, map_ofNat]

/-! ### The tables -/

theorem fits_table (holds : wake_holds p = 1) (m role : ℕ)
    (e : role < 7 ∧ (if role % 4 = 1 then 1 else 0) = m := by grind) :
    wake_fits (wake_degrees p) m (wake_table p role) = 1 := e.2 ▸ (holds_iff.1 holds).1 role e.1

theorem WakeChecks.is_field (wakes : WakeChecks) (hp : p < sea_kicks) (ne : sea_energy_table p ≠ 0)
    (role : ℕ) (e : role = 2 ∨ role = 3 := by omega) : sea_is_field (wake_table p role) = 1 :=
  sea_is_field_iff.2 <|
    (holds_iff.1 (fits_table ((wakes p hp).resolve_left ne) 0 role)).imp_right And.left

/-- The checker compares each target with its table. -/
theorem HasProfiles.misfit (h : HasProfiles (wake_degrees p) m v F) (holds : wake_holds p = 1)
    (role : ℕ) (e : ∀ s l b, F s l (wake_number s b) = wake_target p role s l b)
    (order : min role 2 % 2 = m := by omega) :
    ‖v - tableVec (wake_table p (min role 2))‖ ≤ wake_misfit p role :=
  (h.sub (hasProfiles_tableVec (fits_table holds m (min role 2))
    ((holds_iff.1 holds).2.2.1 _ (by omega)))).norm_le fun s l b => by rw [e, row_number]

/-- A diagonal in the sea has wave numbers below 2, so the gradient at most doubles its error. -/
theorem near_gradient (holds : wake_holds p = 1) (hm : m < 2)
    (near : Near (sea_kick_table p tabInverse) n) :
    Near (wake_table p m) (momOp (inBall 2 (component m 0)) n) := by
  obtain ⟨-, fits, -, gradients, -⟩ := holds_iff.1 holds
  --> fits : ∀ k < 3, wake_fits (wake_degrees p) 0 (sea_kick_table p (2 * k)) = 1
  --> gradients : ∀ m < 2, wake_misfit p m + 2 * sea_error (sea_kick_table p 2) ≤ wake_error p m ∧ sea_is_product (wake_table p (4 + m)) (sea_kick_field p 0) 1 (wake_table p m) 0 = 1
  have key := (hasProfiles_derivative (ρ := fun s _ => if s = 0 then 1 else 0) hm two_pos
    (fits 1 (by simp)) fun _ => .mono (.const _) zero_le).misfit holds m
    (by simp [wake_target, hm, wake_derivative, row_number])
  --> key : ‖(momOp fun k => onSheets (fun s x => if s = 0 then 1 else 0) k * (component m 0) k) (tableVec (sea_kick_table p (2 * 1))) - tableVec (wake_table p (min m 2))‖ ≤ wake_misfit p m
  have size : ‖momOp (inBall 2 (component m 0))‖ ≤ 2 := norm_momOp_le fun k => by
    --> k : Space  ⊢ ‖inBall 2 (⇑(component m 0)) k‖ ≤ 2
    rw [inBall]; split_ifs with h
    --> h : ‖k‖ < 2  ⊢ ‖(component m 0) k‖ ≤ 2
    exacts [(norm_component_le two_pos).trans h.le, by simp]
  rw [min_eq_left hm.le,
    show (fun k => _ * _) = inBall 2 (component m 0) from funext fun k => by
      --> key : ‖… - tableVec (wake_table p m)‖ ≤ wake_misfit p m;  k : Space
      --> ⊢ onSheets (fun s x => if s = 0 then 1 else 0) k * (component m 0) k = inBall 2 (⇑(component m 0)) k
      by_cases h : k = 0 <;> simp [onSheets, sum_range_succ, Set.indicator, panel, inBall, h,
        one_add_one_eq_two, apply_ite Complex.ofReal]] at key
  --> key : ‖(momOp (inBall 2 ⇑(component m 0))) … - tableVec (wake_table p m)‖ ≤ wake_misfit p m
  exact le_of_eq_of_le (by simp)
    ((norm_add_le_of_le key (ContinuousLinearMap.le_of_opNorm_le_of_le _ size near)).trans
      (gradients m hm).1)

section

variable (h : KickChecks) (hp : p < sea_kicks)
include h hp

theorem near_product {t t' : ℕ} (ht : sea_is_product t (sea_kick_field p 0) 1 t' 0 = 1)
    (near : Near t' v) : Near t (mulOp (partKick p 0) v) := by
  obtain ⟨kick, -, shell, -⟩ := holds_iff.1 (h.kicks p hp).1
  --> kick : 2 ≤ sea_kick_field p 0;  shell : sea_field_shell (sea_kick_field p 0) = p / 2
  simpa [shell, partKick] using (h.near_kick (isKick_shellKick ..) (field_eq_kick kick) ht near).2

/-- The flux of a table has real amplitudes, so it serves for both twins. -/
theorem near_flux (holds : wake_holds p = 1) (hm : m < 2) (hb : back < 2)
    (near : Near (sea_kick_table p tabInverse) n) :
    letI t := wake_table p (4 + m)
    ‖flux (partKick p 0) n m back - drift m 1 (tableVec t)‖ ≤ sea_error t := by
  have key {n} (near : Near _ n) := (drift m 1).le_of_opNorm_le_of_le (norm_drift_le one_lt_two)
    (near_product h hp ((holds_iff.1 holds).2.2.2.1 m hm).2 (near_gradient holds hm near))
  --> key : ∀ {n : Orbital}, Near (sea_kick_table p 2) n → ‖(drift m 1) ((mulOp (partKick p 0)) ((momOp (inBall 2 ⇑(component m 0))) n) - tableVec (wake_table p (4 + m)))‖ ≤ 1 * sea_error (wake_table p (4 + m))
  simp only [map_sub, one_mul] at key
  --> key : ∀ {n : Orbital}, Near (sea_kick_table p 2) n → ‖(drift m 1) ((mulOp (partKick p 0)) …) - (drift m 1) (tableVec (wake_table p (4 + m)))‖ ≤ sea_error (wake_table p (4 + m))
  interval_cases back
  --> hb : 0 < 2
  --> ⊢ ‖flux (partKick p 0) n m 0 - (drift m 1) (tableVec (wake_table p (4 + m)))‖ ≤ sea_error (wake_table p (4 + m))
  · exact key near
  --> hb : 1 < 2
  --> ⊢ ‖flux (partKick p 0) n m 1 - (drift m 1) (tableVec (wake_table p (4 + m)))‖ ≤ sea_error (wake_table p (4 + m))
  rw [drift, ← norm_twin_sub (hasProfiles_derivative hm one_lt_two (fits_table holds _ (4 + m))
      (isPolynomial_weights · |>.1.mono (by simp))).twin_eq,
    twin_flux (by exact isOdd_shellKick ..)]
  --> ⊢ ‖flux (partKick p 0) (twin n) m 0 - (momOp fun k => onSheets wake_slope k * (component m 1) k) (tableVec (wake_table p (4 + m)))‖ ≤ sea_error (wake_table p (4 + m))
  exact key ((norm_twin_sub
    ((hasValues_tableVec _).conjugate.inversion.unique (hasValues_tableVec _) fun z => by
      --> z : Space  ⊢ (starRingEnd ℂ) (tableFun (sea_kick_table p 2) (-z)) = tableFun (sea_kick_table p 2) z
      simp [tableFun_neg (sea_is_field_iff.1 ((h.tabled hp).fields tabInverse)).1])).trans_le near)

/-- **Table 2 is the trail.** -/
theorem near_wakeAdjoint (holds : wake_holds p = 1) (ne : sea_energy_table p ≠ 0) :
    Near (wake_table p 2) (wakeAdjoint (nonlocal p (partKick p 0))) := by
  obtain ⟨-, fits, -, -, product, le⟩ := holds_iff.1 holds
  --> fits : ∀ k < 3, wake_fits (wake_degrees p) 0 (sea_kick_table p (2 * k)) = 1
  --> product : sea_is_product (wake_table p 6) (sea_kick_field p 0) 1 (sea_energy_table p) 0 = 1
  --> le : wake_misfit p 2 + wake_error p 4 + wake_error p 5 + 3 / 4 * (wake_error p 6 + sea_error (sea_kick_table p 0) / 5 + sea_error (sea_kick_table p 4)) ≤ wake_error p 2
  have sea := h.tabled hp
  --> sea : Tabled p (partKick p 0) (partKick p 1) (shellKick (p % 2) (p / 2))
  have slope {n} (h : 2 ≤ n) (s) := (isPolynomial_weights s).1.mono h
  -- We evaluate the formula of `wakeAdjoint_amplitude` on tables, and compare the result with table
  -- 2.
  --> slope : ∀ {n : ℕ}, 2 ≤ n → ∀ (s : ℕ), IsPolynomial n (wake_slope s)
  have divergence (m) (hm : m < 2) : HasProfiles _ 0 _ _ :=
    hasProfiles_derivative hm one_lt_two (fits_table holds _ (4 + m)) (slope (by simp))
  --> divergence : ∀ m < 2, HasProfiles (wake_degrees p) 0 ((momOp fun k => onSheets wake_slope k * (component m 1) k) (tableVec (wake_table p (4 + m)))) fun s l q => wake_slope s q * (q * (wake_step m 1 l * row (wake_table p (4 + m)) s (l - 1) q + wake_step m (1 - 1) (l + 1) * row (wake_table p (4 + m)) s (l + 1) q))
  have radial := ((hasProfiles_radial (fits_table holds 0 6) (slope (by simp))).add 5⁻¹
    (hasProfiles_radial (fits 0 (by simp)) (slope (by simp)))).sub
    (hasProfiles_radial (fits 2 (by simp)) (isPolynomial_weights · |>.2.1))
  --> radial : HasProfiles (wake_degrees p) 0 ((momOp (onSheets wake_slope)) (tableVec (wake_table p 6)) + ↑5⁻¹ • (momOp (onSheets wake_slope)) (tableVec (sea_kick_table p (2 * 0))) - (momOp (onSheets wake_offset)) (tableVec (sea_kick_table p (2 * 2)))) fun s l q => wake_slope s q * row (wake_table p 6) s l q + 5⁻¹ * (wake_slope s q * row (sea_kick_table p (2 * 0)) s l q) - wake_offset s q * row (sea_kick_table p (2 * 2)) s l q
  have misfit := ((radial.sub (divergence 0 two_pos)).sub (divergence 1 one_lt_two)).misfit holds 2
    fun s l b => by simp [wake_target, wake_derivative, row_number, sum_range_succ]; /-> s l b : ℕ  ⊢ (long) -/ ring
  -- Each of these tables has an error of its own.
  have energy := (momOp _).le_of_opNorm_le_of_le (norm_momOp_le (norm_weights_le · |>.1))
    (norm_add_le_of_le (near_product h hp product (sea.solved.energy ne))
      ((norm_smul_le (5⁻¹ : ℂ) _).trans (mul_le_mul_of_nonneg_left sea.near_inner (norm_nonneg _))))
  --> energy : ‖(momOp (onSheets wake_slope)) ((mulOp (partKick p 0)) (diagonal ((seaInverse 1 (partKick p 0) - 1) * holeEnergy)) - tableVec (wake_table p 6) + 5⁻¹ • (kickVec (partKick p 0) - tableVec (sea_kick_table p 0)))‖ ≤ 3 / 4 * (sea_error (wake_table p 6) + ‖5⁻¹‖ * sea_error (sea_kick_table p 0))
  have density :=
    (momOp _).le_of_opNorm_le_of_le (norm_momOp_le (norm_weights_le · |>.2.1)) sea.density
  --> density : ‖(momOp (onSheets wake_offset)) (diagonal (amplitude 1 (partKick p 0)) - tableVec (sea_kick_table p 4))‖ ≤ 3 / 4 * sea_error (sea_kick_table p 4)
  have fluxes := (norm_smul_le (2⁻¹ : ℂ) _).trans <| mul_le_mul_of_nonneg_left
    (norm_sum_le_of_le _ fun m hm => norm_sum_le_of_le _ fun back hb =>
      near_flux h hp holds (mem_range.1 hm) (mem_range.1 hb) sea.solved.inverse) (norm_nonneg _)
  --> fluxes : ‖2⁻¹ • ∑ b ∈ range 2, ∑ b_1 ∈ range 2, (flux (partKick p 0) (diagonal (seaInverse 1 (partKick p 0) - 1)) b b_1 - (drift b 1) (tableVec (wake_table p (4 + b))))‖ ≤ ‖2⁻¹‖ * ∑ b ∈ range 2, ∑ b_1 ∈ range 2, sea_error (wake_table p (4 + b))
  rw [nonlocal, wakeAdjoint_sub, wakeAdjoint_excite (hasHat_tableVec _),
    wakeAdjoint_amplitude sea.solved.weak]
  --> ⊢ Near (wake_table p 2) ((momOp (onSheets wake_slope)) ((mulOp (partKick p 0)) (diagonal ((seaInverse 1 (partKick p 0) - 1) * holeEnergy)) + 5⁻¹ • kickVec (partKick p 0)) - (momOp (onSheets wake_offset)) (diagonal (amplitude 1 (partKick p 0))) - 2⁻¹ • ∑ m ∈ range 2, ∑ back ∈ range 2, flux (partKick p 0) (diagonal (seaInverse 1 (partKick p 0) - 1)) m back - 0)
  refine le_of_eq_of_le (congrArg _ ?_) ((norm_add_le_of_le misfit
    (norm_sub_le_of_le (norm_sub_le_of_le energy density) fluxes)).trans ?_)
  · simp [sum_range_succ, drift]; module
  --> ⊢ wake_misfit p 2 + (3 / 4 * (sea_error (wake_table p 6) + ‖5⁻¹‖ * sea_error (sea_kick_table p 0)) + 3 / 4 * sea_error (sea_kick_table p 4) + ‖2⁻¹‖ * ∑ b ∈ range 2, ∑ b_1 ∈ range 2, sea_error (wake_table p (4 + b))) ≤ sea_error (wake_table p 2)
  · simp [sum_range_succ, wake_error] at le ⊢; linarith

/-- The norm of the whole nonlocal part. This has a smaller error than those of its two parities. -/
theorem hsLe_nonlocal : HSLe (nonlocal p (partKick p 0)) (wake_nonlocal p) := by
  have sea := h.tabled hp
  --> sea : Tabled p (partKick p 0) (partKick p 1) (shellKick (p % 2) (p / 2))
  have hs := isHS_amplitude sea.solved.weak.1
  --> hs : IsHS (amplitude 1 (partKick p 0))
  have own := (re_bounds (sea.solved.form 0 two_pos)).2
  --> own : (hsInner (inversion ^ 0 * amplitude 1 (partKick p 0) * inversion ^ 0) (amplitude 1 (partKick p 0))).re ≤ sea_amplitude_form p 0 + sea_amplitude_error p 0
  have cross := (re_bounds (inner_fields (sea.fields tabInnerField) (sea.fields tabDensity) 0 0 ▸
    norm_inner_sub_le (x := tableVec (sea_kick_table p tabInnerField)) le_rfl sea.density
      (norm_tableVec _).le le_rfl)).1
  --> cross : sea_form 0 0 (sea_kick_table p 5) (sea_kick_table p 4) - (‖tableVec (sea_kick_table p 5) - tableVec (sea_kick_table p 5)‖ * ‖diagonal (amplitude 1 (partKick p 0))‖ + sea_norm (sea_kick_table p 5) * sea_error (sea_kick_table p 4)) ≤ ⟪tableVec (sea_kick_table p 5), diagonal (amplitude 1 (partKick p 0))⟫.re
  refine sea.isHS_nonlocal.hsLe_sqrt ?_
  --> ⊢ hsNorm (nonlocal p (partKick p 0)) ^ 2 ≤ sea_amplitude_form p 0 - 2 * sea_kick_form p 0 0 5 4 + sea_kick_form p 1 0 5 5 + sea_amplitude_error p 0 + 2 * sea_norm (sea_kick_table p 5) * sea_error (sea_kick_table p 4)
  rw [nonlocal, hsNorm_sub_rev, (isHS_excite _).hsNorm_sub_sq hs,
    hsInner_excite hs proj_mul_amplitude, sea.form_eq 1 0 5 5]
  --> ⊢ hsNorm (excite (tableVec (sea_kick_table p 5))) ^ 2 - 2 * ⟪tableVec (sea_kick_table p 5), diagonal (amplitude 1 (partKick p 0))⟫.re + hsNorm (amplitude 1 (partKick p 0)) ^ 2 ≤ … + ⟪(inversion ^ 0) (tableVec (sea_kick_table p 5)), (structureOp ^ 1) (tableVec (sea_kick_table p 5))⟫.re + sea_amplitude_error p 0 + …
  simp [← hsInner_excites, hs.hsInner_self, (isHS_excite _).hsInner_self, sea_kick_form,
    -Complex.ofReal_pow] at own cross ⊢
  --> own : hsNorm (amplitude 1 (partKick p 0)) ^ 2 ≤ sea_amplitude_form p 0 + sea_amplitude_error p 0
  --> cross : … ≤ … + sea_norm (sea_kick_table p 5) * sea_error (sea_kick_table p 4)
  --> ⊢ … ≤ sea_amplitude_form p 0 - 2 * sea_form 0 0 (sea_kick_table p 5) (sea_kick_table p 4) + hsNorm (excite (tableVec (sea_kick_table p 5))) ^ 2 + sea_amplitude_error p 0 + …
  linarith

end

/-! ### Two kicks -/

variable (h : KickChecks) (wakes : WakeChecks) (hp : p < sea_kicks) (hq : q < sea_kicks)
include h wakes hp hq

/-- The overlap consists of that of the rests and that of the tables. -/
theorem norm_inner_rests (ne : sea_energy_table p ≠ 0) (ne' : sea_energy_table q ≠ 0)
    (T T' : RigidMotion) :
    letI Y (p) := nonlocal p (partKick p 0)
    letI ξ (p) := tableVec (wake_table p 3); letI η := tableVec (wake_table q 2)
    ‖⟪hsMatrix (transported T (Y p)), hsMatrix (transported T' (Y q))⟫ -
      ⟪transport T (ξ p), transport T' η⟫ -
      ⟪hsMatrix (transported T (Y p - wake (ξ p))),
        hsMatrix (transported T' (Y q - wake (ξ q)))⟫‖ ≤ wake_slip p q := by
  have holds := (wakes p hp).resolve_left ne
  --> holds : wake_holds p = 1
  have own := hasKernel_wake (hasHat_tableVec (wake_table p 3))
  --> own : HasKernel (wake (tableVec (wake_table p 3))) fun q h => tableHat (wake_table p 3) q * weight q h
  have stray := norm_sub_le_of_le (near_wakeAdjoint h hp holds ne) <|
    (hasProfiles_radial (fits_table holds 0 3) (isPolynomial_weights · |>.2.2)).misfit holds 3
      (by simp [wake_target, row_number])
  --> stray : ‖wakeAdjoint (nonlocal p (partKick p 0)) - tableVec (wake_table p 2) - ((momOp (onSheets wake_gram)) (tableVec (wake_table p 3)) - tableVec (wake_table p (min 3 2)))‖ ≤ sea_error (wake_table p 2) + wake_misfit p 3
  rw [min_eq_right (by simp), sub_sub_sub_cancel_right, ← wakeAdjoint_wake (hasHat_tableVec _),
    ← wakeAdjoint_sub] at stray
  --> stray : ‖wakeAdjoint (nonlocal p (partKick p 0) - wake (tableVec (wake_table p 3)))‖ ≤ …
  have product {v w a b} (h : ‖v‖ ≤ a) (k : ‖w‖ ≤ b) :
      ‖⟪transport T v, transport T' w⟫‖ ≤ a * b := by
    grw [norm_inner_le_norm, norm_transport, norm_transport, k, h]; /-> ⊢ 0 ≤ b -/ exact (norm_nonneg _).trans k
  refine le_of_eq_of_le (congrArg _ ?_) (norm_add_le_of_le (product stray (norm_tableVec _).le)
    (product (norm_tableVec _).le (near_wakeAdjoint h hq ((wakes q hq).resolve_left ne') ne')))
  --> ⊢ … = ⟪(transport T) (wakeAdjoint (nonlocal p (partKick p 0) - wake (tableVec (wake_table p 3)))), (transport T') (tableVec (wake_table q 3))⟫ + ⟪(transport T) (tableVec (wake_table p 3)), (transport T') (wakeAdjoint (nonlocal q (partKick q 0)) - tableVec (wake_table q 2))⟫
  rw [← inner_conj_symm (transport T (wakeAdjoint _)),
    ← inner_transported_wake (hasHat_tableVec _) ((h.tabled hp).isHS_nonlocal.sub own.isHS)
      (by simp [mul_sub, proj_mul_nonlocal, own.proj_mul]), inner_conj_symm]
  --> ⊢ … = ⟪hsMatrix ((transported T) …), hsMatrix ((transported T') (wake (tableVec (wake_table q 3))))⟫ + …
  simp only [map_sub, inner_sub_left, inner_sub_right,
    inner_transported_wake (hasHat_tableVec _) (h.tabled hq).isHS_nonlocal proj_mul_nonlocal]
  ring

omit hq in
/-- The norm of what the wake leaves. This is Pythagoras's theorem, which is `norm_inner_rests` for
two copies of one kick. -/
theorem norm_rest_le (ne : sea_energy_table p ≠ 0) (T : RigidMotion) :
    ‖hsMatrix (transported T (nonlocal p (partKick p 0) - wake (tableVec (wake_table p 3))))‖ ≤
      wake_rest p := by
  have key := norm_inner_rests h wakes hp hp ne ne T T
  rw [inner_transport, show ⟪tableVec _, tableVec _⟫ = _ from
    inner_fields (wakes.is_field hp ne 3) (wakes.is_field hp ne 2) 0 0] at key
  refine le_sqrt_of_sq_le ?_
  --> ⊢ … ^ 2 ≤ wake_nonlocal p ^ 2 - sea_form 0 0 (wake_table p 3) (wake_table p 2) + wake_slip p p
  grw [← norm_hsMatrix_le ((isTransported_transported T _).hsLe (hsLe_nonlocal h hp)), ← key,
    norm_sub_rev (_ : ℂ), ← Complex.re_le_norm]
  simp [← Complex.ofReal_pow]

/-- **The overlap of two nonlocal amplitudes**, in any positions. -/
theorem norm_inner_nonlocal_sub (T T' : RigidMotion) :
    ‖⟪hsMatrix (transported T (nonlocal p (partKick p 0))),
          hsMatrix (transported T' (nonlocal q (partKick q 0)))⟫ -
        wake_shared p q *
          ⟪transport T (tableVec (wake_table p 3)), transport T' (tableVec (wake_table q 2))⟫‖ ≤
      wake_pair_error p q := by
  have product {x y : HSMatrix} {a b} (h : ‖x‖ ≤ a) (k : ‖y‖ ≤ b) : ‖⟪x, y⟫‖ ≤ a * b :=
    (norm_inner_le_norm _ _).trans (mul_le_mul h k (norm_nonneg _) ((norm_nonneg _).trans h))
  by_cases! none : sea_energy_table p = 0 ∨ sea_energy_table q = 0
  --> none : sea_energy_table p = 0 ∨ sea_energy_table q = 0
  · simpa [wake_pair_error, wake_shared, none] using
      product (norm_hsMatrix_le ((isTransported_transported T _).hsLe (hsLe_nonlocal h hp)))
        (norm_hsMatrix_le ((isTransported_transported T' _).hsLe (hsLe_nonlocal h hq)))
  --> none : sea_energy_table p ≠ 0 ∧ sea_energy_table q ≠ 0
  · simpa [wake_pair_error, wake_shared, none] using norm_add_le_of_le
      (product (norm_rest_le h wakes hp none.1 T) (norm_rest_le h wakes hq none.2 T'))
      (norm_inner_rests h wakes hp hq none.1 none.2 T T')

end Jellium.Sharp.Wake

end

end Jellium.Upper.Sharp.Wake.Main

/-!
----------------------------------------------------------------------------------------------------
# Chapter 14. The grid of distances and angles

`HasGrid.formShells_le` replaces the integral of the remainder by a finite sum.

A *job* is a grid for two shells. A *block* is one of its distances, a *ring* is a choice of its two
tilts, and a *node* is one azimuth of a ring.

* `Sharp.JobSum`: The finite sums of the certificate
* `Quadrature.Single`: What the quadrature needs to know about single dipoles
* `Growth.FreeHole`: The exchange hole of the free sea, and its majorants
* `Quadrature.Majorants`: Majorants of the kicks, and of what holes see of them
* `Growth.Holes`: The hole of a dipole
* `Growth.Distant`: The determinants of distant kicks multiply
* `Growth.SpinPair`: The correlation for one pair of spins
* `Quadrature.Far`: The remainder of two distant dipoles
* `Quadrature.Whole`: Intervals with whole numbers as their ends
* `Quadrature.Size`: The size of the integrand, if one dipole makes a complex rigid motion
* `Quadrature.Periodic`: Rules for one angle
* `Quadrature.Waves`: How much a sum of waves swells off the real axis
* `Quadrature.Harmonics`: Spherical harmonics at complex angles
* `Quadrature.Globes`: The rule for two axes
* `Quadrature.Mirror`: The checker's rules
* `Quadrature.Ring`: Complex axes
* `Quadrature.Fan`: The rings of a fan
* `Quadrature.Window`: The rule for the distance
* `Quadrature.Spectrum`: Plancherel's theorem for waves on concentric spheres
* `Quadrature.Field`: The energy of two dipoles, as a finite table of waves
* `Quadrature.Table`: The table of the energy of two shells
* `Quadrature.Burden`: The burden of a box
* `Quadrature.Pose`: The geometry of a box
* `Quadrature.Box`: The mean burden, by adaptive boxes
* `Quadrature.Side`: The errors of one dipole's angles
* `Quadrature.Angles`: The errors of all the angles of a job
* `Quadrature.Distance`: The error of the distance
* `Quadrature.Neumann`: Sums of products of Bessel functions
* `Quadrature.Multipole`: The energy of two distant charges
* `Quadrature.Outside`: The energy of two shells on a distant sphere
* `Quadrature.Reach`: The norm of the energy of two shells
* `Quadrature.Core`: The rule for the distance of two close ends
* `Quadrature.Ball`: The rule for two close ends
* `Quadrature.Tail`: The norm of the remainder
* `Quadrature.Leak`: What the window of a job leaves out
* `Quadrature.Main`: The energy of the remainder is at most the sum over the grid, and an error
* `Quadrature.Solved`: The upright dipoles that we have solved stand for all others
-/

section Jellium.Upper.Sharp.JobSum

/-!
# The finite sums of the certificate

We put the grid of `Grid.py` into the sums of `Globe.lean`. A job belongs to two lengths of dipoles,
and each of its blocks to one distance. `jobSum` joins the two halves of the proof: `Quadrature`
shows that these sums are close to the integral, and `Job.lean` bounds them by the checker's
numbers.
-/

open Finset Numerics Jellium.Kick

noncomputable section

namespace Jellium.Sharp

/-- Rule `q` for a tilt. -/
def gridTilts (q : ℕ) : Tilts := ⟨grid_tilts q, grid_height q, grid_share q⟩

/-- The angles of one block. -/
def gridGlobe (job block : ℕ) : Globe :=
  ⟨gridTilts (grid_rule job block 0), gridTilts (grid_rule job block 1), grid_turns job block⟩

/-- The soft energy of the dipoles of one job, if their tips have the width `σ`. -/
abbrev jobSoft (σ : ℝ) (job : ℕ) := Brake.shellSoft σ (grid_shell job 0) (grid_shell job 1)

/-- The sum over all the points of one job. -/
def jobSum (Γ : Dipole → Dipole → ℂ) (job : ℕ) : ℝ :=
  let term :=
    if grid_at_ends job = 0 then middleTerm (jobSoft shell_core job) Γ else endTerm dataMove Γ
  ∑ block ∈ range (grid_blocks job), grid_weight job block *
    (gridGlobe job block).sum (term (shell_length (grid_shell job 0))
      (shell_length (grid_shell job 1)) (grid_radius (grid_distance job block)))

end Jellium.Sharp

end

end Jellium.Upper.Sharp.JobSum

section Jellium.Upper.Sharp.Quadrature.Single

/-!
# What the quadrature needs to know about single dipoles

A *shell* consists of the dipoles of one length. Each dipole gives a *kick* to the Fermi sea of
either spin, and `IsSolved` lists our bounds on these kicked seas. The folder assumes them as
`AllSolved`, which `Solved.lean` proves.

## The folder

For two shells, we must integrate the Coulomb *energy* `V` of two dipoles times their *remainder*
`R`, over their distance and three angles. The checker sums `V R` on a grid (`JobSum.lean`), and
this folder bounds the error. Apart from a hard core between close ends, both factors are analytic.
So each rule errs by an exponentially small factor, times the mean of `|V R|` while its variable is
complex. There we bound `V` by Plancherel's theorem, and `R` on small boxes, by the folder `Strip`.

* The rules: `Means`, `Periodic`, `Globes` and `Mirror` for the angles, `Window` for the distance,
  and `Core` for the gap of two close ends.
* The energy at complex points: `Waves`, `Harmonics`, `Spectrum`, `Field` and `Table`.
* The remainder at complex points: `Size` in any frame; `Rotations`, `Burden`, `Ring` and `Pose` for
  the choice of that frame; `Whole`, `Fan` and `Box` for the boxes.
* The errors of the two jobs: `Side`, `Angles` and `Distance` at the middles, and `Ball` at the
  ends.
* Beyond the grid: `Majorants`, `Far` and `Tail` for the remainder; `Neumann`, `Multipole`,
  `Outside` and `Reach` for the energy; `Leak` for their product.
* The result: `HasGrid.formShells_le` in `Main`.

The *height* of a complex point is the length of its imaginary part, but that of a direction is the
cosine of its polar angle.
-/

open MeasureTheory Real Numerics Jellium.Math Jellium.Kick Jellium.Growth Jellium.Dipoles
open scoped Shortcuts

namespace Jellium.Sharp.Grid

/-- The dipole belongs to shell `a`. -/
def InShell (a : ℕ) (A : Dipole) : Prop := a < shell_count ∧ ‖A.1 - A.2‖ = shell_length a

/-- The kick that the dipole `A` gives to sea `s`. -/
noncomputable abbrev kick (s : ℕ) (A : Dipole) : Space → ℂ := dipoleKick (dataPhase s) A

/-- The dipole obeys the bounds for shell `a`. -/
structure IsSolved (a : ℕ) (A : Dipole) : Prop where
  mild : IsMild dataPhase A
  /-- The Green's function of the dipole's own kicked sea, between its two ends. -/
  entry : ‖ownEntry dataPhase A‖ ≤ grid_entry a
  gentle_lt : grid_gentle < 1
  /-- The operator norm of the amplitude for one particle-hole pair. -/
  gentle : ∀ s < 2, IsGentle (kick s A) grid_gentle
  det_pos : ∀ s < 2, 0 < grid_det a s 0
  /-- The overlap of each kicked sea with the free one. -/
  det : ∀ s < 2, ‖seaDet 1 (kick s A)‖ ∈ Set.Icc (grid_det a s 0) (grid_det a s 1)

/-- All dipoles of all shells obey their bounds. -/
def AllSolved : Prop := ∀ ⦃a A⦄, InShell a A → IsSolved a A

variable {a s : ℕ} {A B : Dipole}

theorem InShell.swap (h : InShell a A) : InShell a A.swap := ⟨h.1, (norm_sub_rev _ _).trans h.2⟩

theorem inShell_centred (ha : a < shell_count) (h : 0 ≤ shell_length a) (n : Dir) (r : Space) :
    InShell a ((r, r) + centred (shell_length a • n)) :=
  ⟨ha, .trans (congrArg norm (by simp [centred]; module)) ((n.norm_smul _).trans (abs_of_nonneg h))⟩

/-- A motion takes a dipole to any other of the same length. -/
theorem exists_motion (h : ‖A.1 - A.2‖ = ‖B.1 - B.2‖) : ∃ g : RigidMotion, (g A.1, g A.2) = B := by
  obtain ⟨U, e, -⟩ := exists_isometry_pair (y := 0) h rfl (by simp)
  --> U : Space ≃ₗᵢ[ℝ] Space;  e : U (A.1 - A.2) = B.1 - B.2
  exact ⟨U.toAffineIsometryEquiv.trans (.constVAdd ℝ _ (B.2 - U A.2)), by
    --> ⊢ ((U.toAffineIsometryEquiv.trans (AffineIsometryEquiv.constVAdd ℝ Space (B.2 - U A.2))) A.1, (U.toAffineIsometryEquiv.trans (AffineIsometryEquiv.constVAdd ℝ Space (B.2 - U A.2))) A.2) = B
    simp [sub_add_comm B.2, ← map_sub, e]⟩

namespace IsSolved

variable (h : IsSolved a A)
include h

theorem coherence_le : ‖coherence dataPhase A‖ ≤ grid_coherence a :=
  h.mild.coherence_eq isPhase_dataPhase ▸
    norm_mul_le_of_le h.entry (norm_mul_le_of_le (h.det 0 two_pos).2 (h.det 1 one_lt_two).2)

theorem least_pos : 0 < grid_least a := lt_min (h.det_pos 0 two_pos) (h.det_pos 1 one_lt_two)

variable (hs : s < 2)
include hs

theorem least_le : grid_least a ≤ ‖seaDet 1 (kick s A)‖ :=
  (h.det s hs).1.trans' (by interval_cases s <;> simp [grid_least])

theorem inverse_le : ‖seaInverse 1 (kick s A)‖ ≤ grid_inverse :=
  norm_seaInverse_le (h.gentle s hs).1 (h.gentle s hs).norm_excitation_le h.gentle_lt

/-- A kick that excites many pairs has a small determinant. -/
theorem hsLe : HSLe (amplitude 1 (kick s A)) (grid_excited a s) := by
  have weak := (h.gentle s hs).1
  --> weak : IsWeakKick 1 (kick s A)
  obtain ⟨δ, pos, -, e⟩ := weak.exists_log_norm_seaDet 1 le_rfl weak.norm_lt
  --> δ : ℝ;  pos : 0 ≤ δ
  --> e : ‖seaDet 1 (kick s A)‖ = rexp (-(hsNorm (excitation 1 (kick s A)) ^ 2 + hsNorm (star (excitation 1 (kick s A)) * excitation 1 (kick s A)) ^ 2 / 2 + δ) / 2)
  refine ((weak.isHS 1).hsLe.mono (le_sqrt_of_sq_le ?_)).mul_right (h.inverse_le hs)
  --> ⊢ hsNorm (excitation 1 (kick s A)) ^ 2 ≤ -2 * log (grid_det a s 0)
  have key := (log_le_iff_le_exp (h.det_pos s hs)).2 (e ▸ (h.det s hs).1)
  --> key : log (grid_det a s 0) ≤ -(hsNorm (excitation 1 (kick s A)) ^ 2 + hsNorm (star (excitation 1 (kick s A)) * excitation 1 (kick s A)) ^ 2 / 2 + δ) / 2
  grw [← sq_nonneg (hsNorm (_ * _))] at key
  --> key : log (grid_det a s 0) ≤ -(hsNorm (excitation 1 (kick s A)) ^ 2 + 0 / 2 + δ) / 2
  linarith

end IsSolved

end Jellium.Sharp.Grid

end Jellium.Upper.Sharp.Quadrature.Single

section Jellium.Upper.Growth.FreeHole

/-!
# The exchange hole of the free sea, and its majorants

Around an electron, the density of its own spin is lowered by the fraction `freeHoleDensity z = (3
(sin r - r cos r) / r³)²`, where `r = ‖z‖`. This falls like `1 /
r⁴`, so a taper can bound it (`Taper.freeHoleDensity_le`).

We say that a hole *sees* the mean of `|v - 1| ^ p` in its density, for a kick `v`. That measures
how much the kick can disturb it.
-/

open MeasureTheory Finset Real Numerics Jellium.Kick Jellium.Math
open scoped Shortcuts

namespace Jellium.Growth

variable {ℓ : ℝ}

/-- What a hole of normalised density `φ` sees of power `p` of the kick `v`. -/
noncomputable def seen (p : ℕ) (v : Space → ℂ) (φ : Space → ℝ) : ℝ := ν * ∫ z, ‖v z - 1‖ ^ p * φ z

/-- The normalised density of the hole at the origin of the free sea. -/
noncomputable def freeHoleDensity (z : Space) : ℝ := (fermiKernel 1 z / ν) ^ 2

theorem freeHoleDensity_le_one (z : Space) : freeHoleDensity z ≤ 1 :=
  (sq_le_one_iff_abs_le_one _).2 <| by
    --> ⊢ |fermiKernel 1 z / ν| ≤ 1
    rw [abs_div, abs_of_pos ν_pos, div_le_one ν_pos]; /-> ⊢ |fermiKernel 1 z| ≤ ν -/ exact abs_fermiKernel_le ..

/-- The envelope of the exchange hole. -/
theorem freeHoleDensity_le_of_le {z : Space} {N : ℝ} (h₀ : 0 < ℓ) (h : ℓ ≤ ‖z‖)
    (hN : |sin ‖z‖ - ‖z‖ * cos ‖z‖| ≤ N) : freeHoleDensity z ≤ (3 * N / ℓ ^ 3) ^ 2 := by
  have h₁ := h₀.trans_le h
  --> h₁ : 0 < ‖z‖
  grw [← hN, h, div_pow, mul_pow, sq_abs, freeHoleDensity, ν_eq, fermiKernel,
    freeDensityMatrix_eq one_pos (norm_pos_iff.1 h₁), Complex.ofReal_re, one_mul,
    sphericalBesselOne]
  --> ⊢ (1 ^ 2 * ((sin ‖z‖ - ‖z‖ * cos ‖z‖) / ‖z‖ ^ 2) / (2 * π ^ 2 * ‖z‖) / (1 / (6 * π ^ 2))) ^ 2 ≤ 3 ^ 2 * (sin ‖z‖ - ‖z‖ * cos ‖z‖) ^ 2 / (‖z‖ ^ 3) ^ 2
  exact le_of_eq (by field)

/-- The checker's step function lies above the exchange hole. -/
theorem freeHoleDensity_le_bound {h : ℝ} (hh : 0 < h) (z : Space) :
    freeHoleDensity z ≤ up_free_bound h (layerOf h z) := by
  obtain ⟨h₁, h₂⟩ := mem_layerOf hh z
  --> h₁ : ↑(layerOf h z) * h ≤ ‖z‖;  h₂ : ‖z‖ < (↑(layerOf h z) + 1) * h
  rw [up_free_bound]
  --> ⊢ freeHoleDensity z ≤ if layerOf h z = 0 then 1 else min 1 ((3 * (|sin (↑(layerOf h z) * h) - ↑(layerOf h z) * h * cos (↑(layerOf h z) * h)| + (↑(layerOf h z) * h + h) * h) / (↑(layerOf h z) * h) ^ 3) ^ 2)
  split_ifs with hz
  --> hz : layerOf h z = 0  ⊢ freeHoleDensity z ≤ 1
  · exact freeHoleDensity_le_one z
  --> hz : ¬layerOf h z = 0  ⊢ freeHoleDensity z ≤ …
  refine le_min (freeHoleDensity_le_one z)
    (freeHoleDensity_le_of_le (by positivity) h₁ <| norm_le_norm_add_const_of_dist_le (E := ℝ) <|
      (norm_image_sub_le_of_norm_deriv_le_segment' (fun r _ =>
          ((hasDerivAt_sin r).sub ((hasDerivAt_id' r).mul (hasDerivAt_cos r))).hasDerivWithinAt)
        (fun r hr => ?_) _ ⟨h₁, le_rfl⟩).trans
        (mul_le_mul_of_nonneg_left (by linarith) (by positivity)))
  --> r : ℝ;  hr : r ∈ Set.Ico (↑(layerOf h z) * h) ‖z‖
  --> ⊢ ‖cos r - (1 * cos r + r * -sin r)‖ ≤ ↑(layerOf h z) * h + h
  grw [one_mul, sub_add_cancel_left, norm_neg, norm_mul, norm_neg, norm_eq_abs (sin r),
    abs_sin_le_one, norm_of_nonneg (hr.1.trans' (by positivity))]
  --> ⊢ r * 1 ≤ ↑(layerOf h z) * h + h
  linarith [hr.2]

/-- A taper dominates the exchange hole, if it does so on finer layers and at its edge `ℓ`. -/
theorem _root_.Jellium.Math.Taper.freeHoleDensity_le (T : Taper) {h : ℝ} (hh : 0 < h)
    (layers : ∀ j < (T.last + 1) * 16, up_free_bound (h / 16) j ≤ T.value (j / 16))
    (edge : (T.last + 1) * h = ℓ) (tail : (3 * (1 + ℓ) / ℓ ^ 3) ^ 2 ≤ T.value T.last) (z : Space) :
    freeHoleDensity z ≤ T.eval h z := by
  obtain ⟨hz, e⟩ | ⟨t, ht, hz, e⟩ := T.eval_cases hh z <;> refine e.trans_ge ?_
  --> hz : layerOf h z < T.last + 1;  e : T.eval h z = T.value (layerOf h z)
  --> ⊢ freeHoleDensity z ≤ T.value (layerOf h z)
  · have finer : layerOf h z = layerOf (h / 16) z / 16 := by
      rw [layerOf, layerOf, ← Nat.floor_div_ofNat]; /-> ⊢ ⌊‖z‖ / h⌋₊ = ⌊‖z‖ / (h / 16) / 16⌋₊ -/ exact congrArg _ (by field)
    rw [finer] at hz ⊢
    --> hz : layerOf (h / 16) z / 16 < T.last + 1  ⊢ freeHoleDensity z ≤ T.value (layerOf (h / 16) z / 16)
    exact (freeHoleDensity_le_bound (by positivity) z).trans
      (layers _ (Nat.lt_mul_of_div_lt hz (by decide)))
  --> t : ℝ;  ht : t ≥ 1;  hz : t * ((↑T.last + 1) * h) = ‖z‖;  e : T.eval h z = T.value T.last / t ^ 4
  --> ⊢ freeHoleDensity z ≤ T.value T.last / t ^ 4
  have h₀ : 0 < ℓ := edge ▸ by positivity
  rw [edge] at hz
  --> hz : t * ℓ = ‖z‖
  refine (freeHoleDensity_le_of_le (N := t * (1 + ℓ)) (by positivity) hz.le ?_).trans
    (le_of_eq_of_le (by field) (div_le_div_of_nonneg_right tail (by positivity)))
  --> ⊢ |sin ‖z‖ - ‖z‖ * cos ‖z‖| ≤ t * (1 + ℓ)
  grw [abs_sub, abs_mul, abs_sin_le_one, abs_cos_le_one, abs_norm]
  --> ⊢ 1 + ‖z‖ * 1 ≤ t * (1 + ℓ)
  linarith

end Jellium.Growth

end Jellium.Upper.Growth.FreeHole

section Jellium.Upper.Sharp.Quadrature.Majorants

/-!
# Majorants of the kicks, and of what holes see of them

The kick of a dipole lies below a taper about its nearer end. So its convolutions lie below sums of
other tapers about the ends.

Here a *taper* is constant on each of finitely many spherical layers, and then falls like `1 / r⁴`
(`Math/Analysis/Taper.lean`). A hole with the relative density `φ` *sees* the amount
`ν ∫ |u - 1|ⁿ φ` of the kick `u`, where `ν` is the density of a sea. We write the power as
`n = p + 1`, and need only the first two.

## Main statements

* `HasTapers.kick_le`: the majorant of a kick.
* `HasTapers.seen_free_le` and `HasTapers.seen_le`: what a hole sees of it.
-/

open MeasureTheory Finset Real Numerics Jellium.Math Jellium.Kick Jellium.Growth Jellium.Dipoles
open scoped Shortcuts

noncomputable section

namespace Jellium.Sharp.Grid

/-- The assertions of `Tapers.py`, and those about the charts. -/
structure HasTapers : Prop where
  charts : StripChecks
  stride_pos : 0 < grid_taper_stride
  /-- Taper 0 is above the density of a free hole, on each sixteenth of a layer. -/
  free : ∀ j < (grid_taper_last 0 + 1) * 16,
    up_free_bound (grid_taper_step / 16) j ≤ grid_taper 0 (j / 16)
  free_tail : (3 * (1 + grid_taper_edge 0) / grid_taper_edge 0 ^ 3) ^ 2 ≤
    grid_taper 0 (grid_taper_last 0)
  span : ∀ a < shell_count, shell_length a ≤ grid_span a / 16
  /-- The tapers of the kicks reach as far as the charts, and lie above the powers of their
  phases. -/
  kicks : ∀ a < shell_count, ∀ s < 2, ∀ p < 2,
    letI v := grid_kick a s (p + 1)
    (1 ≤ v ∧ v ≤ grid_kicks) ∧ strip_edge ≤ grid_taper_edge v ∧
    ∀ k < grid_taper_last v + 1, grid_swing a s k ^ (p + 1) ≤ grid_taper v k
  /-- The other tapers lie above their convolutions, in all layers and in the tail. -/
  covers : ∀ w < 2 * grid_kicks + 1, ∀ v < grid_kicks,
    letI u := grid_seen (v + 1) w
    grid_taper_last u = grid_taper_last (v + 1) + grid_taper_last w + 1 ∧
    (∀ k < grid_taper_last u + 1, up_spin_density * grid_taper_near (v + 1) w k ≤ grid_taper u k) ∧
    up_spin_density * (grid_taper_far (v + 1) w + grid_taper_far w (v + 1)) ≤
      grid_taper u (grid_taper_last u)

/-- Taper number `w`. -/
def majorant (w : ℕ) : Taper := ⟨grid_taper_last w, grid_taper w, fun _ => exp_nonneg _⟩

/-- Taper number `w`, at the distance of two points. -/
def between (w : ℕ) (z x : Space) : ℝ := (majorant w).eval grid_taper_step (z - x)

/-- The sum of two copies of taper `w`, about the ends of a dipole. -/
def about (w : ℕ) (A : Dipole) (z : Space) : ℝ := between w z A.1 + between w z A.2

variable {a s p w i k : ℕ} {A B : Dipole} {x y z : Space} {φ : Space → ℝ} {t : ℝ}

theorem between_nonneg : 0 ≤ between w z x := Taper.eval_nonneg _

theorem between_comm : between w z x = between w x z := Taper.eval_congr _ (norm_sub_rev _ _)

/-- A running maximum. -/
theorem le_running {f g : ℕ → ℝ} (h : ∀ k, g k = if k = 0 then f k else max (g (k - 1)) (f k))
    (le : i ≤ k) : f i ≤ g k := by
  induction le with
  --> ⊢ f i ≤ g i
  | refl => rw [h]; /-> ⊢ f i ≤ if i = 0 then f i else max (g (i - 1)) (f i) -/ split <;> simp
  --> a✝ : i.le m✝;  ih : f i ≤ g m✝  ⊢ f i ≤ g m✝.succ
  | step _ ih => rw [h]; /-> ⊢ f i ≤ if m✝.succ = 0 then f m✝.succ else max (g (m✝.succ - 1)) (f m✝.succ) -/ simp [ih]

theorem grid_taper_le_beyond (h : k ≤ i) :
    grid_taper w (min i (grid_taper_last w)) ≤ grid_beyond w k :=
  (le_running (g := (grid_hull · w)) (grid_hull.eq_1 · w)
    (Nat.sub_le_sub_left h (grid_taper_last w))).trans_eq' (congrArg _ (by omega))

theorem grid_beyond_pos (w k : ℕ) : 0 < grid_beyond w k :=
  (exp_pos _).trans_le (grid_taper_le_beyond le_rfl)

namespace HasTapers

variable (H : HasTapers)
include H

theorem step_pos : 0 < grid_taper_step := mul_pos (by norm_num) (Nat.cast_pos.2 H.stride_pos)

/-- A bound on a taper, from layer `k` on. -/
theorem between_le (h : k * grid_taper_step ≤ ‖z - x‖) : between w z x ≤ grid_beyond w k :=
  (Taper.eval_le _).trans (grid_taper_le_beyond ((le_layerOf H.step_pos).2 h))

/-- Beyond the longest taper, all fall like the fourth power. -/
theorem between_le_far (ht : 1 ≤ t)
    (h : t * ((grid_taper_longest + 1) * grid_taper_step) ≤ ‖z - x‖) :
    between w z x ≤ grid_beyond w k / t ^ 4 := by
  have := H.step_pos
  --> this : 0 < grid_taper_step
  grw [← grid_taper_le_beyond (k.le_add_right (grid_taper_last w)), min_eq_right (by omega)]
  --> ⊢ between w z x ≤ grid_taper w (grid_taper_last w) / t ^ 4
  exact Taper.eval_le_far this _ ht (h.trans' (by gcongr; /-> ⊢ (majorant w).last ≤ grid_taper_longest -/ exact Nat.sub_le _ _))

theorem freeHoleDensity_le : freeHoleDensity (z - x) ≤ between 0 z x :=
  (majorant 0).freeHoleDensity_le H.step_pos H.free rfl H.free_tail _

section Kick

variable (hs : s < 2)
include hs

/-- At real points, a pair phase obeys all four kinds of bounds in its chart. -/
theorem chart (x : Space) (kind : ℕ) (hk : kind < 4 := by decide) :
    EndChecks.Bounds s 4 (ofSpace x) kind (dataPhase s x) := by
  simpa [(continues_complexPhase s).real] using
    H.charts.phase (H.charts.atHeight_ofSpace x) hs kind hk

/-- How much a pair phase can change from one sphere to a slightly larger one. -/
theorem abs_sub_le_swing (ha : a < shell_count) (h : ‖y‖ ∈ Set.Icc ‖x‖ (‖x‖ + shell_length a)) :
    |dataPhase s x - dataPhase s y| ≤ grid_swing a s (layerOf grid_taper_step x) := by
  obtain ⟨low, high⟩ := mem_layerOf H.step_pos x
  --> low : ↑(layerOf grid_taper_step x) * grid_taper_step ≤ ‖x‖
  --> high : ‖x‖ < (↑(layerOf grid_taper_step x) + 1) * grid_taper_step
  generalize layerOf grid_taper_step x = k at *
  --> k : ℕ;  low : ↑k * grid_taper_step ≤ ‖x‖;  high : ‖x‖ < (↑k + 1) * grid_taper_step
  --> ⊢ |dataPhase s x - dataPhase s y| ≤ grid_swing a s k
  unfold grid_taper_step at low high
  --> low : ↑k * (1 / 16 * ↑grid_taper_stride) ≤ ‖x‖;  high : ‖x‖ < (↑k + 1) * (1 / 16 * ↑grid_taper_stride)
  have first {z : Space} (hz : ‖x‖ ≤ ‖z‖) : k * grid_taper_stride ≤ layerOf (1 / 16) z :=
    (le_layerOf (by norm_num)).2 (by push_cast; /-> z : Space;  hz : ‖x‖ ≤ ‖z‖  ⊢ ↑k * ↑grid_taper_stride * (1 / 16) ≤ ‖z‖ -/ linarith)
  have key {z z' : Space} (hz : ‖x‖ ≤ ‖z‖) (hz' : ‖x‖ ≤ ‖z'‖) (le : ‖z'‖ ≤ ‖y‖) :
      dataPhase s z - dataPhase s z' ≤ grid_swing a s k :=
    le_max_of_le_right <| add_le_add ((H.chart hs z 0).beyond (first hz)) <|
      le_min ((H.chart hs z' 1).beyond (first hz')) <| (H.chart hs z' 1).top.trans <|
      le_running (g := (grid_dip · s)) (grid_dip.eq_1 · s) <| min_le_min_right _ <|
      (layerOf_le (z := z') (by norm_num)).2 (by push_cast; /-> z z' : Space;  hz : ‖x‖ ≤ ‖z‖;  hz' : ‖x‖ ≤ ‖z'‖;  le : ‖z'‖ ≤ ‖y‖  ⊢ ‖z'‖ < (↑k * ↑grid_taper_stride + ↑grid_taper_stride + ↑(grid_span a) + 1) * (1 / 16) -/ linarith [h.2, H.span a ha])
  exact abs_sub_le_iff.2 ⟨key le_rfl h.1 le_rfl, key h.1 le_rfl h.1⟩

variable (hA : InShell a A) (hp : p < 2)
include hA hp

/-- **The majorant of a kick.** -/
theorem kick_le (z : Space) :
    letI v := grid_kick a s (p + 1)
    ‖kick s A z - 1‖ ^ (p + 1) ≤ max (between v z A.1) (between v z A.2) := by
  grw [kick, dipoleKick, norm_cis_sub_one_le]
  --> ⊢ |dataPhase s (z - A.1) - dataPhase s (z - A.2)| ^ (p + 1) ≤ …
  wlog near : ‖z - A.1‖ ≤ ‖z - A.2‖ generalizing A
  --> this : ∀ {A : Dipole}, InShell a A → ‖z - A.1‖ ≤ ‖z - A.2‖ → |dataPhase s (z - A.1) - dataPhase s (z - A.2)| ^ (p + 1) ≤ max (between (grid_kick a s (p + 1)) z A.1) (between (grid_kick a s (p + 1)) z A.2)
  --> near : ¬‖z - A.1‖ ≤ ‖z - A.2‖
  · rw [abs_sub_comm, max_comm]; /-> ⊢ |dataPhase s (z - A.2) - dataPhase s (z - A.1)| ^ (p + 1) ≤ max … (between (grid_kick a s (p + 1)) z A.1) -/ exact @this (A.2, A.1) hA.swap (le_of_not_ge near)
  --> near : ‖z - A.1‖ ≤ ‖z - A.2‖
  obtain ⟨-, edge, le⟩ := H.kicks a hA.1 s hs p hp
  --> edge : strip_edge ≤ grid_taper_edge (grid_kick a s (p + 1))
  --> le : ∀ k < grid_taper_last (grid_kick a s (p + 1)) + 1, grid_swing a s k ^ (p + 1) ≤ grid_taper (grid_kick a s (p + 1)) k
  obtain ⟨lt, e⟩ | ⟨t, ht, far, e⟩ :=
      (majorant (grid_kick a s (p + 1))).eval_cases H.step_pos (z - A.1) <;>
    refine le_max_of_le_left (e.trans_ge ?_)
  --> lt : layerOf grid_taper_step (z - A.1) < (majorant (grid_kick a s (p + 1))).last + 1
  --> e : (majorant (grid_kick a s (p + 1))).eval grid_taper_step (z - A.1) = (majorant (grid_kick a s (p + 1))).value (layerOf grid_taper_step (z - A.1))
  --> ⊢ … ≤ (majorant (grid_kick a s (p + 1))).value (layerOf grid_taper_step (z - A.1))
  · grw [H.abs_sub_le_swing hs hA.1 ⟨near, hA.2 ▸ norm_sub_le_norm_sub_add_norm_sub ..⟩]
    --> ⊢ grid_swing a s (layerOf grid_taper_step (z - A.1)) ^ (p + 1) ≤ …
    exact le _ lt
  -- Beyond the chart, we bound the two phases apart.
  --> t : ℝ;  ht : t ≥ 1
  --> far : t * ((↑(majorant (grid_kick a s (p + 1))).last + 1) * grid_taper_step) = ‖z - A.1‖
  --> e : (majorant (grid_kick a s (p + 1))).eval grid_taper_step (z - A.1) = (majorant (grid_kick a s (p + 1))).value (majorant (grid_kick a s (p + 1))).last / t ^ 4
  --> ⊢ … ≤ (majorant (grid_kick a s (p + 1))).value (majorant (grid_kick a s (p + 1))).last / t ^ 4
  have pos : 0 < strip_edge := by unfold strip_edge; positivity
  have tail {y : Space} (hy : ‖z - A.1‖ ≤ ‖y‖) :
      |dataPhase s y| * t ^ 4 ≤ strip_top s 3 strip_last := by
    replace hy : t * strip_edge ≤ ‖y‖ := by grw [edge, ← hy]; /-> ⊢ t * grid_taper_edge (grid_kick a s (p + 1)) ≤ ‖z - A.1‖ -/ exact far.le
    have key := (le_div_iff₀ (by positivity)).1 (H.chart hs y 3).tail
    --> key : extent 3 ↑(dataPhase s y) * max 1 (‖(ofSpace y).re‖ / strip_edge) ^ 4 ≤ strip_top s 3 (min (layerOf (1 / 16) (ofSpace y).re) strip_last)
    have last : strip_last ≤ layerOf (1 / 16) (ofSpace y).re :=
      (le_layerOf (by norm_num)).2 (hy.trans' (by grw [← ht, strip_edge]; /-> ⊢ ↑strip_last * (t / 16) ≤ t * ((↑strip_last + 1) * (1 / 16)) -/ linarith))
    rw [min_eq_right last] at key
    --> key : extent 3 ↑(dataPhase s y) * max 1 (‖(ofSpace y).re‖ / strip_edge) ^ 4 ≤ strip_top s 3 strip_last
    exact key.trans' (mul_le_mul (by simp [extent])
      (pow_le_pow_left₀ (by linarith) (le_max_of_le_right ((le_div_iff₀ pos).2 hy)) 4)
      (by positivity) (norm_nonneg _))
  refine (le_div_iff₀ (by positivity)).2 (le_trans ?_ (le _ (Nat.lt_succ_self _)))
  --> ⊢ … * t ^ 4 ≤ grid_swing a s … ^ (p + 1)
  grw [le_self_pow₀ (one_le_pow₀ (n := 4) ht) p.succ_ne_zero, ← mul_pow, abs_sub]
  --> ⊢ ((|dataPhase s (z - A.1)| + |dataPhase s (z - A.2)|) * t ^ 4) ^ (p + 1) ≤ …
  exact pow_le_pow_left₀ (by positivity)
    (le_max_of_le_left (by linarith [tail le_rfl, tail near])) _

theorem kick_le_about (z : Space) :
    ‖kick s A z - 1‖ ^ (p + 1) ≤ about (grid_kick a s (p + 1)) A z :=
  (H.kick_le hs hA hp z).trans (max_le_add_of_nonneg between_nonneg between_nonneg)

/-- The convolution of a kick with a taper. -/
theorem integralLe_kick (hw : w ≤ 2 * grid_kicks) (y : Space) :
    IntegralLe (fun z => ν * (‖kick s A z - 1‖ ^ (p + 1) * between w z y))
      (about (grid_seen (grid_kick a s (p + 1)) w) A y) := by
  obtain ⟨pos, le⟩ := (H.kicks a hA.1 s hs p hp).1
  --> pos : 1 ≤ grid_kick a s (p + 1);  le : grid_kick a s (p + 1) ≤ grid_kicks
  have covers : (majorant (grid_kick a s (p + 1))).Covers (majorant w) grid_taper_step ν
      (majorant (grid_seen (grid_kick a s (p + 1)) w)) := by
    have key := H.covers w (by omega) (grid_kick a s (p + 1) - 1) (by omega)
    simp only [Nat.sub_add_cancel pos, up_spin_density, ← ν_eq] at key
    refine ⟨key.1, fun k hk => le_of_eq_of_le ?_ (key.2.1 k hk), key.2.2⟩
    --> k : ℕ;  hk : k < (majorant (grid_seen (grid_kick a s (p + 1)) w)).last + 1
    --> ⊢ ν * (majorant (grid_kick a s (p + 1))).near (majorant w) grid_taper_step k = ν * grid_taper_near (grid_kick a s (p + 1)) w k
    refine congrArg (fun x => ν * (_ + if k = 0 then _ else _ * x)) (sum_congr rfl fun i hi => ?_)
    --> i : ℕ;  hi : i ∈ range (majorant (grid_kick a s (p + 1))).last
    --> ⊢ (2 * ↑i + 1) * (majorant (grid_kick a s (p + 1))).value i * ((majorant w).disc (k + i + 2) - (majorant w).disc (k - i + (i - k) - 1)) = grid_taper_ring (grid_kick a s (p + 1)) i * (grid_taper_disc w (k + i + 2) - grid_taper_disc w (k - i + (i - k) - 1))
    rw [grid_taper_ring, min_eq_left (by exact (mem_range.1 hi).le)]
    --> ⊢ … = (2 * ↑i + 1) * grid_taper (grid_kick a s (p + 1)) i * …
    rfl
  have one (x) := (covers.integralLe H.step_pos ν_pos.le (y - x)).comp_sub x
  --> one : ∀ (x : Space), IntegralLe (fun t => ν * ((majorant (grid_kick a s (p + 1))).eval grid_taper_step (t - x) * (majorant w).eval grid_taper_step (t - x - (y - x)))) ((majorant (grid_seen (grid_kick a s (p + 1)) w)).eval grid_taper_step (y - x))
  refine ((one A.1).add (one A.2)).of_le fun z => ?_
  --> z : Space
  --> ⊢ … ≤ ν * ((majorant (grid_kick a s (p + 1))).eval grid_taper_step (z - A.1) * (majorant w).eval grid_taper_step (z - A.1 - (y - A.1))) + ν * ((majorant (grid_kick a s (p + 1))).eval grid_taper_step (z - A.2) * (majorant w).eval grid_taper_step (z - A.2 - (y - A.2)))
  simp only [sub_sub_sub_cancel_right, ← mul_add, ← add_mul]
  --> ⊢ … ≤ ν * ((… + …) * (majorant w).eval grid_taper_step (z - y))
  exact mul_le_mul_of_nonneg_left
    (mul_le_mul_of_nonneg_right (H.kick_le_about hs hA hp z) between_nonneg) ν_pos.le

/-- What a free hole sees of a kick. -/
theorem seen_free_le (y : Space) :
    seen (p + 1) (kick s A) (fun z => freeHoleDensity (z - y)) ≤
      about (grid_seen (grid_kick a s (p + 1)) 0) A y := by
  have := ν_pos
  --> this : 0 < ν
  exact (integral_const_mul ..).ge.trans (((H.integralLe_kick hs hA hp (Nat.zero_le _) y).of_le
    fun z => by grw [← H.freeHoleDensity_le]).integral_le
    fun z => by unfold freeHoleDensity; /-> z : Space  ⊢ 0 ≤ ν * (‖kick s A z - 1‖ ^ (p + 1) * (fun z => (fermiKernel 1 (z - y) / ν) ^ 2) z) -/ positivity)

/-- What a density sees of a kick, if it lies below taper `w` about the ends of another dipole. -/
theorem seen_le (hw : w ≤ 2 * grid_kicks) (h₀ : ∀ z, 0 ≤ φ z) (h : ∀ z, φ z ≤ about w B z) :
    letI f := about (grid_seen (grid_kick a s (p + 1)) w) A
    seen (p + 1) (kick s A) φ ≤ f B.1 + f B.2 := by
  have := ν_pos
  --> this : 0 < ν
  have one := H.integralLe_kick hs hA hp hw
  --> one : ∀ (y : Space), IntegralLe (fun z => ν * (‖kick s A z - 1‖ ^ (p + 1) * between w z y)) (about (grid_seen (grid_kick a s (p + 1)) w) A y)
  exact (integral_const_mul ..).ge.trans
    ((((one B.1).add (one B.2)).of_le fun z => by grw [h, about, mul_add, mul_add]).integral_le
      fun z => by have := h₀ z; /-> z : Space;  this : 0 ≤ φ z  ⊢ 0 ≤ ν * (‖kick s A z - 1‖ ^ (p + 1) * φ z) -/ positivity)

end Kick

end HasTapers

end Jellium.Sharp.Grid

end

end Jellium.Upper.Sharp.Quadrature.Majorants

section Jellium.Upper.Growth.Holes

/-!
# The hole of a dipole

The electron that a dipole removes leaves the hole `T[u]⁻¹ P(· - y)`. Its density falls like
`1 / r⁴`, and is close to that of a free hole. A second kick changes the dipole's entry only by what
this hole sees of it.

The *entry* `green u x y` is the value of this hole at the other end `x`, and the hole *sees* the
mean of `|v - 1| ^ p` in its density. All ends are real here. These bounds control the correlation
of distant dipoles.

## Main statements

* `exists_shift`: the effect of a second kick on the density matrices.
* `IsDressed.seen_le` and `seen_scattered_le` reduce what a hole sees to convolutions with the free
  hole.
-/

open MeasureTheory Real Numerics Jellium.Kick Jellium.Dipoles Jellium.Math
open scoped Shortcuts ComplexConjugate ComplexInnerProductSpace

namespace Jellium.Growth

variable {u v g : Space → ℂ} {κ δ a : ℝ} {p : ℕ} {y z : Space} {h : Orbital}

/-- A nonnegative function has at most the norm of its majorant. -/
theorem _root_.Jellium.Math.OuterNormLe.integral_sq_le {f : Space → ℝ} (h : OuterNormLe volume f a)
    (h₀ : ∀ z, 0 ≤ f z) : ∫ z, f z ^ 2 ≤ a ^ 2 := by
  grw [← ENNReal.ofReal_le_ofReal_iff (sq_nonneg a), ENNReal.ofReal_pow h.1, ← h.lintegral_le,
    ofReal_le_enorm, enorm_integral_le_lintegral_enorm]
  --> ⊢ ∫⁻ (a : Space), ‖f a ^ 2‖ₑ ≤ ∫⁻ (r : Space), ENNReal.ofReal (f r) ^ 2 ∂volume
  simp only [enorm_pow, enorm_eq_ofReal (h₀ _), le_rfl]

/-- The integral of a convolution is the product of the integrals. -/
theorem integral_correlation {f g : Space → ℝ} (hf : Integrable f) (hg : Integrable g) :
    Integrable (fun r => ∫ z, f z * g (z - r)) ∧
    ∫ r, ∫ z, f z * g (z - r) = (∫ z, f z) * ∫ z, g z := by
  have h := And.intro (hf.integrable_convolution (.mul ℝ ℝ) hg.comp_neg)
    (integral_convolution (.mul ℝ ℝ) hf hg.comp_neg)
  unfold convolution at h
  simpa only [ContinuousLinearMap.mul_apply', neg_sub, integral_neg_eq_self] using h

theorem integrable_kick_pow (hv : IsKick v) (hp : p ≠ 0) : Integrable (‖v · - 1‖ ^ p) := by
  induction p, Nat.pos_of_ne_zero hp using Nat.le_induction with
  --> hp : Nat.succ 0 ≠ 0  ⊢ Integrable (fun x => ‖v x - 1‖ ^ Nat.succ 0) volume
  | base => simpa using hv.integrable.norm
  --> h : Nat.succ 0 ≤ p;  ih : p ≠ 0 → Integrable (fun x => ‖v x - 1‖ ^ p) volume;  hp : p + 1 ≠ 0
  --> ⊢ Integrable (fun x => ‖v x - 1‖ ^ (p + 1)) volume
  | succ p h ih => exact (ih (by omega)).mul_of_top_left hv.memLp_sub_one.norm

/-- The density of the hole at `y`, relative to that of the sea. -/
noncomputable def holeDensity (u : Space → ℂ) (y z : Space) : ℝ := ‖green u z y‖ ^ 2

/-- The density of the wave that the kick adds to a free hole is at least this. -/
noncomputable def scattered (u : Space → ℂ) (y z : Space) : ℝ :=
  max 0 (‖green u z y‖ - √(freeHoleDensity (z - y))) ^ 2

/-- The hole at `y` is within `δ` of a multiple of the free one. -/
def IsDressed (u : Space → ℂ) (y : Space) (δ : ℝ) : Prop :=
  ∃ (α : ℂ) (h : Orbital), ‖α‖ ≤ 1 ∧ ‖h‖ ≤ δ ∧ seaInverse 1 u (freeHole y) = α • freeHole y + h

/-! ### What a hole sees of a kick -/

@[fun_prop]
theorem continuous_freeHole : Continuous freeHole := by unfold freeHole; fun_prop

theorem inner_freeHole (z : Space) (h : Orbital) :
    ⟪freeHole z, h⟫ = (√ν : ℂ)⁻¹ * ⟪fermiVec 1 z, h⟫ := by
  rw [freeHole, inner_smul_left, map_inv₀, Complex.conj_ofReal]

theorem green_eq_inner (u : Space → ℂ) (x y : Space) :
    green u x y = ⟪freeHole x, seaInverse 1 u (freeHole y)⟫ := by
  rw [green, inner_freeHole, freeHole, smul_pairing, pairing_fermiVec]

theorem norm_inner_fermiVec_sq (z : Space) (h : Orbital) :
    ‖⟪fermiVec 1 z, h⟫‖ ^ 2 = ν * ‖⟪freeHole z, h⟫‖ ^ 2 := by
  rw [inner_freeHole, norm_mul, norm_inv, Complex.norm_of_nonneg (sqrt_nonneg _), mul_pow, inv_pow,
    sq_sqrt ν_pos.le, mul_inv_cancel_left₀ ν_pos.ne']

theorem inner_freeHole_freeHole (z y : Space) :
    ⟪freeHole z, freeHole y⟫ = fermiKernel 1 (z - y) / ν := by
  rw [inner_freeHole, freeHole, inner_smul_right, inner_fermiVec, ← mul_assoc, ← mul_inv,
    ← Complex.ofReal_mul, mul_self_sqrt ν_pos.le, inv_mul_eq_div]

theorem norm_inner_freeHole_sq (z y : Space) :
    ‖⟪freeHole z, freeHole y⟫‖ ^ 2 = freeHoleDensity (z - y) := by
  rw [inner_freeHole_freeHole, ← Complex.ofReal_div, Complex.norm_real, norm_eq_abs,
    sq_abs, freeHoleDensity]

/-- How much the compression of a function of modulus `|v - 1|` does to a hole. -/
theorem norm_compress_le_seen (hg : MemLp g ⊤) (hi : Integrable g) (e : ∀ z, ‖g z‖ = ‖v z - 1‖)
    (h : Orbital) :
    ‖compress g h‖ ≤ √(seen 2 v (‖⟪freeHole ·, h⟫‖ ^ 2)) ∧
    ‖star (compress g) h‖ ≤ √(seen 2 v (‖⟪freeHole ·, h⟫‖ ^ 2)) := by
  have hi' : Integrable fun t => conj (g t) := Complex.conjCLE.integrable_comp_iff.2 hi
  rw [(isFrame_fermiVec 1).star_mixture hi]
  --> ⊢ … ∧ ‖(mixture volume (fermiVec 1) fun x => (starRingEnd ℂ) (g x)) h‖ ≤ …
  refine ⟨le_sqrt_of_sq_le ((norm_compress_sq_le hg hi h).trans_eq ?_),
      le_sqrt_of_sq_le ((norm_compress_sq_le (memLp_conj hg) hi' h).trans_eq ?_)⟩ <;>
    simp only [Complex.norm_conj, e, norm_inner_fermiVec_sq, mul_left_comm _ ν, integral_const_mul,
      seen]

/-- A matrix element of a kick is at most the mean of what the two holes see of it. -/
theorem norm_inner_compress_le (hi : Integrable g) (e : ∀ z, ‖g z‖ = ‖v z - 1‖) (h h' : Orbital) :
    ‖⟪h, compress g h'⟫‖ ≤
      2⁻¹ * (seen 1 v (‖⟪freeHole ·, h⟫‖ ^ 2) + seen 1 v (‖⟪freeHole ·, h'⟫‖ ^ 2)) := by
  have key (h) := (integrable_mul_inner_fermiVec hi h h).norm
  --> key : ∀ (h : Orbital), Integrable (fun a => ‖g a * (⟪fermiVec 1 a, h⟫ * ⟪h, fermiVec 1 a⟫)‖) volume
  rw [(isFrame_fermiVec 1).inner_mixture hi]
  --> ⊢ ‖∫ (x : Space), g x * (⟪fermiVec 1 x, h'⟫ * ⟪h, fermiVec 1 x⟫) ∂volume‖ ≤ …
  refine (norm_integral_le_of_norm_le (((key h).fun_add (key h')).const_mul 2⁻¹)
    (.of_forall fun z => ?_)).trans_eq ?_
  --> z : Space
  --> ⊢ ‖g z * (⟪fermiVec 1 z, h'⟫ * ⟪h, fermiVec 1 z⟫)‖ ≤ 2⁻¹ * (‖g z * (⟪fermiVec 1 z, h⟫ * ⟪h, fermiVec 1 z⟫)‖ + ‖g z * (⟪fermiVec 1 z, h'⟫ * ⟪h', fermiVec 1 z⟫)‖)
  · simp only [norm_mul, norm_inner_symm h, norm_inner_symm h']
    --> ⊢ ‖g z‖ * (‖⟪fermiVec 1 z, h'⟫‖ * ‖⟪fermiVec 1 z, h⟫‖) ≤ 2⁻¹ * (‖g z‖ * (‖⟪fermiVec 1 z, h⟫‖ * ‖⟪fermiVec 1 z, h⟫‖) + ‖g z‖ * (‖⟪fermiVec 1 z, h'⟫‖ * ‖⟪fermiVec 1 z, h'⟫‖))
    linear_combination ‖g z‖ / 2 * two_mul_le_add_sq ‖⟪fermiVec 1 z, h⟫‖ ‖⟪fermiVec 1 z, h'⟫‖
  --> ⊢ ∫ (x : Space), 2⁻¹ * (‖g x * (⟪fermiVec 1 x, h⟫ * ⟪h, fermiVec 1 x⟫)‖ + ‖g x * (⟪fermiVec 1 x, h'⟫ * ⟪h', fermiVec 1 x⟫)‖) = …
  rw [integral_const_mul, integral_add (key h) (key h')]
  --> ⊢ 2⁻¹ * ((∫ (a : Space), ‖g a * (⟪fermiVec 1 a, h⟫ * ⟪h, fermiVec 1 a⟫)‖) + ∫ (a : Space), ‖g a * (⟪fermiVec 1 a, h'⟫ * ⟪h', fermiVec 1 a⟫)‖) = …
  simp only [norm_mul, norm_inner_symm h, norm_inner_symm h', ← sq, e, norm_inner_fermiVec_sq,
    mul_left_comm _ ν, integral_const_mul, seen, pow_one]

theorem norm_apply_freeHole_le {R : Orbital →L[ℂ] Orbital} (h : ‖R‖ ≤ κ) (y : Space) :
    ‖R (freeHole y)‖ ≤ κ :=
  (R.unit_le_opNorm _ (norm_freeHole y).le).trans h

theorem norm_inv_sqrt_ν : ‖(√ν : ℂ)⁻¹‖ = up_free_norm := by
  rw [norm_inv, Complex.norm_of_nonneg (sqrt_nonneg _), ν_eq, ← one_div]; /-> ⊢ 1 / √(1 / (6 * π ^ 2)) = up_free_norm -/ rfl

section Orbital

variable (hh : ‖h‖ ≤ δ)
include hh

theorem norm_inner_freeHole_le (z : Space) : ‖⟪freeHole z, h⟫‖ ≤ δ :=
  (norm_inner_le_norm _ _).trans (by rwa [norm_freeHole, one_mul])

theorem normLe_inner_freeHole : NormLe volume (⟪freeHole ·, h⟫) (up_free_norm * δ) :=
  (((normLe_inner_fermiVec h).mono hh).const_mul norm_inv_sqrt_ν.le).congr
    fun _ => (inner_freeHole ..).symm

theorem integral_inner_freeHole_le : ν * ∫ z, ‖⟪freeHole z, h⟫‖ ^ 2 ≤ δ ^ 2 := by
  simpa only [norm_inner_fermiVec_sq, integral_const_mul] using
    ((normLe_inner_fermiVec h).mono hh).integral_le

/-- A moving hole sees every part of a kick once. -/
theorem outerNormLe_sqrt_seen (hv : IsKick v) (ha : OuterNormLe volume (‖v · - 1‖) a) :
    OuterNormLe volume (fun r => √(seen 2 v fun z => ‖⟪freeHole (z - r), h⟫‖ ^ 2)) (δ * a) := by
  obtain ⟨hi, e⟩ := integral_correlation (integrable_kick_pow hv two_ne_zero)
    (normLe_inner_freeHole hh).integrable_sq
  --> hi : Integrable (fun r => ∫ (z : Space), ‖v z - 1‖ ^ 2 * ‖⟪freeHole (z - r), h⟫‖ ^ 2) volume
  --> e : ∫ (r : Space) (z : Space), ‖v z - 1‖ ^ 2 * ‖⟪freeHole (z - r), h⟫‖ ^ 2 = (∫ (z : Space), ‖v z - 1‖ ^ 2) * ∫ (z : Space), ‖⟪freeHole z, h⟫‖ ^ 2
  rw [← sqrt_sq (mul_nonneg ((norm_nonneg _).trans hh) ha.1)]
  --> ⊢ OuterNormLe volume (fun r => √(seen 2 v fun z => ‖⟪freeHole (z - r), h⟫‖ ^ 2)) √((δ * a) ^ 2)
  refine .of_sq_le (hi.const_mul ν) (fun r => (sq_sqrt (mul_nonneg ν_pos.le (by positivity))).le) ?_
  --> ⊢ ∫ (r : Space), ν * ∫ (z : Space), ‖v z - 1‖ ^ 2 * ‖⟪freeHole (z - r), h⟫‖ ^ 2 ∂volume ≤ (δ * a) ^ 2
  rw [integral_const_mul, e]
  --> ⊢ ν * ((∫ (z : Space), ‖v z - 1‖ ^ 2) * ∫ (z : Space), ‖⟪freeHole z, h⟫‖ ^ 2) ≤ (δ * a) ^ 2
  linear_combination mul_le_mul (integral_inner_freeHole_le hh)
    (ha.integral_sq_le fun _ => norm_nonneg _) (by positivity) (sq_nonneg δ)

end Orbital

/-! ### The free and the scattered part -/

theorem scattered_le (h : ‖green u z y‖ ≤ ‖⟪freeHole z, freeHole y⟫‖ + a) :
    scattered u y z ≤ a ^ 2 := by
  rw [scattered, ← norm_inner_freeHole_sq, sqrt_sq (norm_nonneg _), ← sq_abs a]
  --> ⊢ max 0 (‖green u z y‖ - ‖⟪freeHole z, freeHole y⟫‖) ^ 2 ≤ |a| ^ 2
  exact pow_le_pow_left₀ (le_max_left ..) (max_le (abs_nonneg a) (by linarith [le_abs_self a])) 2

theorem norm_green_le (u : Space → ℂ) (z y : Space) :
    ‖green u z y‖ ≤ √(freeHoleDensity (z - y)) + √(scattered u y z) :=
  sub_le_iff_le_add'.1 ((le_max_right ..).trans (le_sqrt_of_sq_le le_rfl))

@[fun_prop]
theorem continuous_scattered : Continuous (scattered u y) := by
  unfold scattered freeHoleDensity; simp only [green_eq_inner]; /-> ⊢ Continuous fun z => max 0 (‖⟪freeHole z, (seaInverse 1 u) (freeHole y)⟫‖ - √((fermiKernel 1 (z - y) / ν) ^ 2)) ^ 2 -/ fun_prop

theorem seaInverse_freeHole_motion {α : ℂ} (hu : IsWeakKick 1 u)
    (e : seaInverse 1 u (freeHole y) = α • freeHole y + h) (m : RigidMotion) :
    seaInverse 1 (fun z => u (m.symm z)) (freeHole (m y)) = α • freeHole (m y) + transport m h := by
  rw [← transport_freeHole, isTransported_seaInverse m hu, e, (transport m).map_add,
    (transport m).map_smul]

namespace IsDressed

theorem of_norm_le (hκ : ‖seaInverse 1 u‖ ≤ κ) : IsDressed u y κ :=
  ⟨0, _, by simp, norm_apply_freeHole_le hκ y, by rw [zero_smul, zero_add]⟩

theorem motion (hu : IsWeakKick 1 u) (m : RigidMotion) :
    IsDressed u y δ → IsDressed (fun z => u (m.symm z)) (m y) δ
  | ⟨α, h, hα, hh, e⟩ =>
    ⟨α, _, hα, (norm_transport h m).trans_le hh, seaInverse_freeHole_motion hu e m⟩

theorem exists_le :
    IsDressed u y δ →
    ∃ h, ‖h‖ ≤ δ ∧ ∀ z, ‖green u z y‖ ≤ ‖⟪freeHole z, freeHole y⟫‖ + ‖⟪freeHole z, h⟫‖
  | ⟨α, h, hα, hh, e⟩ => ⟨h, hh, fun z => by
    --> ⊢ ‖green u z y‖ ≤ ‖⟪freeHole z, freeHole y⟫‖ + ‖⟪freeHole z, h⟫‖
    grw [green_eq_inner, e, inner_add_right, inner_smul_right, norm_add_le, norm_mul, hα, one_mul]⟩

variable (H : IsDressed u y δ)
include H

theorem nonneg : 0 ≤ δ := H.exists_le.elim fun _ h => (norm_nonneg _).trans h.1

theorem norm_le (z : Space) : ‖green u z y‖ ≤ ‖⟪freeHole z, freeHole y⟫‖ + δ :=
  H.exists_le.elim fun _ h => le_add_of_le_add_left (h.2 z) (norm_inner_freeHole_le h.1 z)

/-- The scattered wave is band-limited, so its density is in `L²`. -/
theorem outerNormLe_scattered : OuterNormLe volume (scattered u y) (δ * (up_free_norm * δ)) :=
  let ⟨_, hh, le⟩ := H.exists_le
  ((OuterNormLe.of_normLe (normLe_inner_freeHole hh)).const_mul H.nonneg).of_le fun z =>
    (scattered_le (le z)).trans <| (sq _).trans_le <|
      mul_le_mul_of_nonneg_right (norm_inner_freeHole_le hh z) (norm_nonneg _)

/-- Young's inequality, for what the scattered wave sees of another kick. -/
theorem outerNormLe_seen (hv : Measurable v) (ha : OuterNormLe volume (‖v · - 1‖ ^ p) a) :
    OuterNormLe volume (fun r => seen p v fun z => scattered u y (z - r)) (δ ^ 2 * a) := by
  obtain ⟨h, hh, le⟩ := H.exists_le
  --> h : Orbital;  hh : ‖h‖ ≤ δ
  --> le : ∀ (z : Space), ‖green u z y‖ ≤ ‖⟪freeHole z, freeHole y⟫‖ + ‖⟪freeHole z, h⟫‖
  have h₀ (z) : 0 ≤ scattered u y z := sq_nonneg _
  have hi := (IntegralLe.of_eq (normLe_inner_freeHole hh).integrable_sq rfl).of_le
    (scattered_le <| le ·)
  --> hi : IntegralLe (fun x => scattered u y x) (∫ (t : Space), ‖⟪freeHole t, h⟫‖ ^ 2)
  refine (((ha.convolve (by fun_prop) (fun _ => by positivity) (hi.integrable (by fun_prop) h₀)
    (by fun_prop) h₀).const_mul ν_pos.le).of_le
    fun r => by simp only [seen, mul_comm, le_rfl]).mono ?_
  --> ⊢ ν * ((∫ (z : Space), scattered u y z) * a) ≤ δ ^ 2 * a
  have := ha.1
  --> this : 0 ≤ a
  have := ν_pos
  --> this : 0 < ν
  linear_combination a * (ν * hi.integral_le h₀ + integral_inner_freeHole_le hh)

/-- Minkowski's inequality, for what the two parts of the hole see of a kick. -/
theorem seen_le (hv : IsKick v) (hp : p ≠ 0) (r : Space) :
    seen p v (fun z => holeDensity u y (z - r)) ≤
      (√(seen p v fun z => freeHoleDensity (z - (r + y))) +
        √(seen p v fun z => scattered u y (z - r))) ^ 2 := by
  have h₀ := ν_pos
  --> h₀ : 0 < ν
  have key {φ : Space → ℝ} {c} (hφ : ∀ z, φ z ∈ Set.Icc 0 c) (hm : Measurable φ) :
      OuterNormLe volume (fun z => √(ν * ‖v z - 1‖ ^ p) * √(φ z)) √(seen p v φ) :=
    .of_sq_le (((integrable_kick_pow hv hp).mul_bdd hm.aestronglyMeasurable
        (.of_forall fun z => (abs_of_nonneg (hφ z).1).trans_le (hφ z).2)).const_mul ν)
      (fun z => by rw [mul_pow, sq_sqrt (hφ z).1, sq_sqrt (by positivity), mul_assoc])
      (integral_const_mul ..).le
  simp only [← sub_sub]
  --> ⊢ … ≤ (√(seen p v fun z => freeHoleDensity (z - r - y)) + …) ^ 2
  refine le_of_eq_of_le ?_ ((((key (φ := fun z => freeHoleDensity (z - r - y))
    (fun _ => ⟨sq_nonneg _, freeHoleDensity_le_one _⟩) (by unfold freeHoleDensity; fun_prop)).add
    (key (φ := fun z => scattered u y (z - r)) (fun _ => ⟨sq_nonneg _, scattered_le (H.norm_le _)⟩)
      (by fun_prop))).of_le fun z =>
        (mul_le_mul_of_nonneg_left (norm_green_le u (z - r) y) (sqrt_nonneg _)).trans_eq
          (mul_add ..)).integral_sq_le fun _ => by positivity)
  --> ⊢ (seen p v fun z => holeDensity u y (z - r)) = ∫ (z : Space), (√(ν * ‖v z - 1‖ ^ p) * ‖green u (z - r) y‖) ^ 2
  simp (disch := positivity) only [mul_pow, sq_sqrt, mul_assoc, integral_const_mul]
  --> ⊢ (seen p v fun z => holeDensity u y (z - r)) = ν * ∫ (a : Space), ‖v a - 1‖ ^ p * ‖green u (a - r) y‖ ^ 2
  rfl

end IsDressed

/-! ### The effect of a second kick -/

/-- Minors between normalised holes give the one- and two-body density matrices. -/
theorem minor_freeHole (hu : IsKick u) (A B : Dipole) :
    minor (toeplitz 1 u) (freeHole A.1) (freeHole A.2) = seaMoment 1 u ![A.1] ![A.2] / ν ∧
    minor (toeplitz 1 u + ketBra (freeHole B.2) (freeHole B.1)) (freeHole A.1) (freeHole A.2) =
      seaMoment 1 u ![A.1, B.1] ![A.2, B.2] / ν ^ 2 + seaMoment 1 u ![A.1] ![A.2] / ν := by
  have e (A : Dipole) :
      ketBra (freeHole A.2) (freeHole A.1) = (ν : ℂ)⁻¹ • sourceOp (ofDipole A) := by
    rw [sourceOp_ofDipole, smul_ketBra, ← mul_self_sqrt ν_pos.le]
    --> ⊢ ketBra (freeHole A.2) (freeHole A.1) = ketBra ((↑(√ν * √ν))⁻¹ • fermiVec 1 A.2) (fermiVec 1 A.1)
    refine ContinuousLinearMap.ext fun h => ?_
    --> h : Orbital
    --> ⊢ (ketBra (freeHole A.2) (freeHole A.1)) h = (ketBra ((↑(√ν * √ν))⁻¹ • fermiVec 1 A.2) (fermiVec 1 A.1)) h
    rw [ketBra_apply, ketBra_apply, inner_freeHole, freeHole, smul_smul, smul_smul]
    --> ⊢ ((↑√ν)⁻¹ * ⟪fermiVec 1 A.1, h⟫ * (↑√(fermiKernel 1 0))⁻¹) • fermiVec 1 A.2 = (⟪fermiVec 1 A.1, h⟫ * (↑(√ν * √ν))⁻¹) • fermiVec 1 A.2
    exact congrArg (· • _) (by push_cast; /-> ⊢ (↑√ν)⁻¹ * ⟪fermiVec 1 A.1, h⟫ * (↑√(fermiKernel 1 0))⁻¹ = ⟪fermiVec 1 A.1, h⟫ * (↑√ν * ↑√ν)⁻¹ -/ ring)
  have h₁ := sourceDet_smul_sourceOp hu.integrable
  --> h₁ : ∀ (c : ℂ) (A : ComplexEnds), sourceDet u (c • sourceOp A) = seaDet 1 u + c * complexMoment u A
  have h₂ := sourceDet_two hu.integrable
  --> h₂ : ∀ (c c' : ℂ) (A B : ComplexEnds), sourceDet u (c • sourceOp A + c' • sourceOp B) = seaDet 1 u + c * complexMoment u A + c' * complexMoment u B + c * c' * doubleMoment u A B
  simp only [sourceDet, ← hu.toeplitz_eq, ← add_assoc] at h₁ h₂
  --> h₁ : ∀ (c : ℂ) (A : ComplexEnds), fredholmDet (toeplitz 1 u + c • sourceOp A) = seaDet 1 u + c * complexMoment u A
  --> h₂ : ∀ (c c' : ℂ) (A B : ComplexEnds), fredholmDet (toeplitz 1 u + c • sourceOp A + c' • sourceOp B) = …
  rw [minor, minor, add_right_comm, e, e, h₂, h₁, h₁, ← hu.seaDet_eq, doubleMoment_ofDipole,
    complexMoment_ofDipole]
  --> ⊢ seaDet 1 u + (↑ν)⁻¹ * seaMoment 1 u ![A.1] ![A.2] - seaDet 1 u = seaMoment 1 u ![A.1] ![A.2] / ↑ν ∧ seaDet 1 u + (↑ν)⁻¹ * seaMoment 1 u ![A.1] ![A.2] + (↑ν)⁻¹ * complexMoment u (ofDipole B) + (↑ν)⁻¹ * (↑ν)⁻¹ * … - (seaDet 1 u + (↑ν)⁻¹ * complexMoment u (ofDipole B)) = seaMoment 1 u ![A.1, B.1] ![A.2, B.2] / ↑ν ^ 2 + seaMoment 1 u ![A.1] ![A.2] / ↑ν
  constructor <;> ring

variable (hu : IsWeakKick 1 u) (hκ : ‖seaInverse 1 u‖ ≤ κ)
include hu hκ

/-- **A second kick** `v` shifts the entry of `A` by `l`, up to terms of the second order. -/
theorem exists_shift (hv : IsKick v) (A B : Dipole) :
    let w (z : Space) := u z * v z
    let S (n : ℕ) (y : Space) := seen n v (holeDensity u y)
    let M (A : Dipole) := seaMoment 1 w ![A.1] ![A.2] / ν
    let M₂ := seaMoment 1 w ![A.1, B.1] ![A.2, B.2] / ν ^ 2
    ∃ l : ℂ, ‖l‖ ≤ 2⁻¹ * (S 1 A.1 + S 1 A.2) ∧ ‖l‖ ≤ κ * √(S 2 A.2) ∧
      ‖M A - seaDet 1 w * green u A.1 A.2‖ ≤ √(S 2 A.2) ∧
      ‖M A - seaDet 1 w * (green u A.1 A.2 - l)‖ ≤ √(S 2 A.1) * √(S 2 A.2) ∧
      ‖M₂ - M B * green u A.1 A.2‖ ≤ √(S 2 A.2) + √(holeDensity u A.2 B.1) ∧
      ‖M₂ - M B * (green u A.1 A.2 - l)‖ ≤
        (√(S 2 A.1) + √(holeDensity u A.1 B.2)) * (√(S 2 A.2) + √(holeDensity u A.2 B.1)) := by
  have hw := hu.mul hv
  --> hw : IsKick fun x => u x * v x
  have hi : Integrable fun z => u z * (v z - 1) := hv.integrable.mul_of_top_right hu.memLp
  have hg : MemLp (fun z => u z * (v z - 1)) ⊤ := hu.memLp.fun_mul hv.memLp_sub_one
  have hn (z) : ‖u z * (v z - 1)‖ = ‖v z - 1‖ := by rw [norm_mul, hu.norm_eq, one_mul]
  -- Treat the second kick as a perturbation of the first.
  have e : toeplitz 1 (fun z => u z * v z) = toeplitz 1 u + compress fun z => u z * (v z - 1) := by
    rw [hw.toeplitz_eq, hu.toeplitz_eq, add_assoc,
      ← (isFrame_fermiVec 1).mixture_add hu.integrable hi]
    --> ⊢ (1 + mixture volume (fermiVec 1) fun x => u x * v x - 1) = 1 + mixture volume (fermiVec 1) fun x => u x - 1 + u x * (v x - 1)
    simp only [mul_sub_one, sub_add_sub_cancel']
  obtain ⟨h', h₁, h₂, h₃⟩ : ∃ h', ‖h'‖ ≤ κ ∧ star (toeplitz 1 u) h' = freeHole A.1 ∧
      ∀ z, ‖⟪freeHole z, h'⟫‖ = ‖green u z A.1‖ :=
    ⟨_, norm_apply_freeHole_le ((norm_star _).trans_le hκ) A.1,
      ext_inner_left ℂ fun _ => by rw [inner_star_apply, inner_star_apply, seaInverse_toeplitz hu],
      fun z => by rw [inner_star_apply, norm_inner_symm, ← green_eq_inner, green_comm hu]⟩
  -- Each change is bounded by what the dressed holes of the first see of it.
  have hl := norm_inner_compress_le hi hn h' (seaInverse 1 u (freeHole A.2))
  --> hl : ‖⟪h', (compress fun z => u z * (v z - 1)) ((seaInverse 1 u) (freeHole A.2))⟫‖ ≤ 2⁻¹ * ((seen 1 v fun x => ‖⟪freeHole x, h'⟫‖ ^ 2) + seen 1 v fun x => ‖⟪freeHole x, (seaInverse 1 u) (freeHole A.2)⟫‖ ^ 2)
  have hp := (norm_compress_le_seen hg hi hn h').2
  --> hp : ‖(star (compress fun z => u z * (v z - 1))) h'‖ ≤ √(seen 2 v fun x => ‖⟪freeHole x, h'⟫‖ ^ 2)
  have hq := (norm_compress_le_seen hg hi hn (seaInverse 1 u (freeHole A.2))).1
  --> hq : ‖(compress fun z => u z * (v z - 1)) ((seaInverse 1 u) (freeHole A.2))‖ ≤ √(seen 2 v fun x => ‖⟪freeHole x, (seaInverse 1 u) (freeHole A.2)⟫‖ ^ 2)
  have key (h' p e') := norm_minor_sub_le (hw.hasDet 1) (hw.norm_toeplitz_apply_le 1) (h' := h')
    (a := freeHole A.1) (p := p) (h := seaInverse 1 u (freeHole A.2))
    (by rw [e, add_apply, toeplitz_seaInverse hu]) e' (freeHole B.1) (freeHole B.2)
  have first := key 0 _ ((map_zero _).trans (add_neg_cancel _).symm)
  specialize key h' _ (by rw [e, star_add, add_apply, h₂])
  unfold holeDensity
  --> ⊢ let w := fun z => u z * v z; let S := fun n y => seen n v fun z => ‖green u z y‖ ^ 2; let M := …; let M₂ := …; ∃ l, ‖l‖ ≤ 2⁻¹ * (S 1 A.1 + S 1 A.2) ∧ ‖l‖ ≤ κ * √(S 2 A.2) ∧ … ∧ … ∧ ‖M₂ - M B * green u A.1 A.2‖ ≤ √(S 2 A.2) + √(‖green u B.1 A.2‖ ^ 2) ∧ ‖M₂ - M B * (green u A.1 A.2 - l)‖ ≤ (√(S 2 A.1) + √(‖green u B.2 A.1‖ ^ 2)) * (√(S 2 A.2) + √(‖green u B.1 A.2‖ ^ 2))
  simp only [(minor_freeHole hw _ A).1, (minor_freeHole hw A B).2, add_sub_cancel_right,
    ← hw.seaDet_eq, h₃, ← green_eq_inner, norm_freeHole, mul_one, one_mul,
    norm_inner_symm h' (freeHole _), norm_neg, sqrt_sq (norm_nonneg _), inner_zero_left, sub_zero,
    norm_zero, add_zero] at hl hp hq first key ⊢
  --> hl : … ≤ 2⁻¹ * ((seen 1 v fun x => ‖green u x A.1‖ ^ 2) + seen 1 v fun x => ‖green u x A.2‖ ^ 2)
  --> hp : ‖(star (compress fun z => u z * (v z - 1))) h'‖ ≤ √(seen 2 v fun x => ‖green u x A.1‖ ^ 2)
  --> hq : … ≤ √(seen 2 v fun x => ‖green u x A.2‖ ^ 2)  ⊢ (long)
  exact ⟨_, hl,
    (norm_inner_le_norm _ _).trans (mul_le_mul_of_nonneg h₁ hq (norm_nonneg _) (sqrt_nonneg _)),
    key.1.trans hq, key.2.1.trans (mul_le_mul hp hq (norm_nonneg _) (sqrt_nonneg _)),
    first.2.2.trans (add_le_add hq le_rfl),
    key.2.2.trans
      (mul_le_mul (add_le_add hp le_rfl) (add_le_add hq le_rfl) (by positivity) (by positivity))⟩

/-- The scattered wave at `z` is bounded by what a free hole there sees of the kick. -/
theorem scattered_le_seen (z y : Space) :
    scattered u y z ≤ κ ^ 2 * seen 2 u fun t => freeHoleDensity (t - z) := by
  -- Use the hole's integral equation, and move the kick to the other side.
  have e := toeplitz_seaInverse hu (freeHole y)
  --> e : (toeplitz 1 u) ((seaInverse 1 u) (freeHole y)) = freeHole y
  have h := (norm_compress_le_seen hu.memLp_sub_one hu.integrable (fun _ => rfl) (freeHole z)).2
  --> h : ‖(star (compress fun x => u x - 1)) (freeHole z)‖ ≤ √(seen 2 u fun x => ‖⟪freeHole x, freeHole z⟫‖ ^ 2)
  simp only [norm_inner_freeHole_sq] at h
  --> h : ‖(star (compress fun x => u x - 1)) (freeHole z)‖ ≤ √(seen 2 u fun x => freeHoleDensity (x - z))
  rw [hu.toeplitz_eq, add_apply, one_apply_eq_self] at e
  --> e : (seaInverse 1 u) (freeHole y) + (mixture volume (fermiVec 1) fun x => u x - 1) ((seaInverse 1 u) (freeHole y)) = freeHole y
  rw [← sq_sqrt (x := seen ..) (mul_nonneg ν_pos.le (by unfold freeHoleDensity; /-> ⊢ 0 ≤ ∫ (z_1 : Space), ‖u z_1 - 1‖ ^ 2 * (fermiKernel 1 (z_1 - z) / ν) ^ 2 -/ positivity)),
    ← mul_pow]
  --> ⊢ scattered u y z ≤ (κ * √(seen 2 u fun t => freeHoleDensity (t - z))) ^ 2
  refine scattered_le ?_
  --> ⊢ ‖green u z y‖ ≤ ‖⟪freeHole z, freeHole y⟫‖ + κ * √(seen 2 u fun t => freeHoleDensity (t - z))
  rw [green_eq_inner, eq_sub_of_add_eq e, inner_sub_right]
  --> ⊢ ‖⟪freeHole z, freeHole y⟫ - ⟪freeHole z, (mixture volume (fermiVec 1) fun x => u x - 1) ((seaInverse 1 u) (freeHole y))⟫‖ ≤ …
  refine norm_sub_le_of_le le_rfl ?_
  --> ⊢ ‖⟪freeHole z, (mixture volume (fermiVec 1) fun x => u x - 1) ((seaInverse 1 u) (freeHole y))⟫‖ ≤ κ * √(seen 2 u fun t => freeHoleDensity (t - z))
  rw [norm_inner_symm, ← inner_star_apply]
  --> ⊢ ‖⟪(seaInverse 1 u) (freeHole y), (star …) (freeHole z)⟫‖ ≤ …
  exact (norm_inner_le_norm _ _).trans
    (mul_le_mul_of_nonneg (norm_apply_freeHole_le hκ y) h (norm_nonneg _) (sqrt_nonneg _))

/-- What the scattered wave sees of another kick is bounded by what free holes see. -/
theorem seen_scattered_le (hv : IsKick v) (hp : p ≠ 0) (y r : Space) :
    seen p v (fun z => scattered u y (z - r)) ≤
      κ ^ 2 * seen 2 u fun t => seen p v fun z => freeHoleDensity (z - (t - -r)) := by
  have both : Integrable (Function.uncurry fun z t =>
        ‖v z - 1‖ ^ p * (κ ^ 2 * ν * ‖u t - 1‖ ^ 2) * freeHoleDensity (t - (z - r)))
      (volume.prod volume) :=
    ((integrable_kick_pow hv hp).mul_prod
      ((integrable_kick_pow hu.1 two_ne_zero).const_mul _)).mul_bdd
      (Measurable.aestronglyMeasurable (by unfold freeHoleDensity; /-> ⊢ Measurable fun x => (fermiKernel 1 (x.2 - (x.1 - r)) / ν) ^ 2 -/ fun_prop))
      (.of_forall fun _ => (abs_sq _).trans_le (freeHoleDensity_le_one _))
  refine (mul_le_mul_of_nonneg_left
    (((IntegralLe.of_eq both.integral_prod_left (integral_integral_swap both)).of_le
      fun z => ?_).integral_le
      fun _ => mul_nonneg (by positivity) (sq_nonneg _)) ν_pos.le).trans_eq ?_
  --> z : Space
  --> ⊢ ‖v z - 1‖ ^ p * max 0 (‖green u (z - r) y‖ - √(freeHoleDensity (z - r - y))) ^ 2 ≤ ∫ (y : Space), Function.uncurry (fun z t => ‖v z - 1‖ ^ p * (κ ^ 2 * ν * ‖u t - 1‖ ^ 2) * freeHoleDensity (t - (z - r))) (z, y)
  · simp only [Function.uncurry, mul_assoc, integral_const_mul]
    --> ⊢ … ≤ ‖v z - 1‖ ^ p * (κ ^ 2 * (ν * ∫ (a : Space), ‖u a - 1‖ ^ 2 * freeHoleDensity (a - (z - r))))
    exact mul_le_mul_of_nonneg_left (scattered_le_seen hu hκ _ y) (by positivity)
  --> ⊢ ν * ∫ (y : Space) (x : Space), Function.uncurry (fun z t => ‖v z - 1‖ ^ p * (κ ^ 2 * ν * ‖u t - 1‖ ^ 2) * freeHoleDensity (t - (z - r))) (x, y) = …
  simp only [Function.uncurry, seen, ← integral_const_mul]
  --> ⊢ ∫ (a : Space) (a_1 : Space), ν * (‖v a_1 - 1‖ ^ p * (κ ^ 2 * ν * ‖u a - 1‖ ^ 2) * freeHoleDensity (a - (a_1 - r))) = ∫ (a : Space) (a_1 : Space), κ ^ 2 * (ν * (‖u a - 1‖ ^ 2 * (ν * (‖v a_1 - 1‖ ^ p * freeHoleDensity (a_1 - (a - -r))))))
  refine congrArg _ (funext fun t => congrArg _ (funext fun z => ?_))
  --> t z : Space
  --> ⊢ ν * (‖v z - 1‖ ^ p * (κ ^ 2 * ν * ‖u t - 1‖ ^ 2) * freeHoleDensity (t - (z - r))) = κ ^ 2 * (ν * (‖u t - 1‖ ^ 2 * (ν * (‖v z - 1‖ ^ p * freeHoleDensity (z - (t - -r))))))
  rw [freeHoleDensity, fermiKernel_sub_comm, ← freeHoleDensity, sub_neg_eq_add, sub_sub, add_comm r]
  --> ⊢ ν * (… * freeHoleDensity (z - (t + r))) = κ ^ 2 * (ν * (‖u t - 1‖ ^ 2 * (ν * (‖v z - 1‖ ^ p * freeHoleDensity (z - (t + r))))))
  ring

end Jellium.Growth

end Jellium.Upper.Growth.Holes

section Jellium.Upper.Growth.Distant

/-!
# The determinants of distant kicks multiply

They do so up to a factor `det (1 + M)`, where `M` contains either the product of the two fields, or
a hole that goes from one to the other. In the trace of `M` this hole must also come back. So the
error falls like `1 / r⁴`, although the trace norm of `M` only falls like `1 / r²`.

We call the product of the fields the *contact*, and the term with the hole the *link*. Both kicks
are real phases here.

## Main statements

* `exists_log_seaDet_mul` bounds the logarithm of that factor.
* `norm_seaDet_sub_le_seen` bounds the difference of the determinants.
-/

open MeasureTheory Real Jellium.Kick Jellium.Dipoles Jellium.Math
open scoped Shortcuts ComplexConjugate

namespace Jellium.Growth

variable {c c' s t θ κ κ' σ τ : ℝ}

section Operators

variable {H : Type*} [NormedAddCommGroup H] [InnerProductSpace ℂ H] [CompleteSpace H]
  {α β γ X Y Z R R' M : H →L[ℂ] H}

/-! ### Two scatterers in any Hilbert space -/

/-- `X` is `α⋆ W α`, where `‖α‖² ≤ σ` and `‖W‖ ≤ c`. -/
def Through (α X : H →L[ℂ] H) (σ c : ℝ) : Prop :=
  IsHS α ∧ 0 ≤ σ ∧ ‖α‖ ≤ √σ ∧ ∃ W, ‖W‖ ≤ c ∧ star α * W * α = X

namespace Through

/-- Multiple scattering starts and ends in the scatterer. -/
theorem scatter (h : Through α X σ 1) (hR : ‖R‖ ≤ κ) (e : (1 + X) * R = 1) (e' : R * (1 + X) = 1) :
    Through α (R * X) σ (1 + κ * σ) ∧ X * R = R * X := by
  obtain ⟨hα, hσ, ha, W, hW, h⟩ := h
  --> hα : IsHS α;  hσ : 0 ≤ σ;  ha : ‖α‖ ≤ √σ;  W : H →L[ℂ] H;  hW : ‖W‖ ≤ 1;  h : star α * W * α = X
  rw [one_add_mul, ← eq_sub_iff_add_eq'] at e
  --> e : X * R = 1 - R
  rw [mul_one_add, ← eq_sub_iff_add_eq'] at e'
  --> e' : R * X = 1 - R
  refine ⟨⟨hα, hσ, ha, _,
    (norm_sub_le_of_le hW (norm_mul_le_of_le (norm_mul_le_of_le (norm_mul_le_of_le hW ha) hR)
      (norm_mul_le_of_le ((norm_star α).trans_le ha) hW))).trans_eq
      (by linear_combination κ * sq_sqrt hσ), ?_⟩, e.trans e'.symm⟩
  --> ⊢ star α * (W - W * α * R * (star α * W)) * α = R * X
  rw [show R * X = X - X * R * X by rw [← one_sub_mul, e, sub_sub_cancel], ← h]
  --> ⊢ star α * (W - W * α * R * (star α * W)) * α = star α * W * α - star α * W * α * R * (star α * W * α)
  simp only [mul_sub, sub_mul, mul_assoc]

theorem sandwich (h : Through α X σ 1) (hR : ‖R‖ ≤ κ) (hR' : ‖R'‖ ≤ κ') :
    IsTraceClass X ∧
    ‖trace (R * X * R')‖ ≤ κ * hsNorm α * (hsNorm α * κ') ∧ HSLe X (hsNorm α * √σ) := by
  obtain ⟨hα, -, ha, W, hW, rfl⟩ := h
  --> hα : IsHS α;  ha : ‖α‖ ≤ √σ;  W : H →L[ℂ] H;  hW : ‖W‖ ≤ 1
  --> ⊢ IsTraceClass (star α * W * α) ∧ ‖trace (R * (star α * W * α) * R')‖ ≤ κ * hsNorm α * (hsNorm α * κ') ∧ HSLe (star α * W * α) (hsNorm α * √σ)
  have half := hα.hsLe.star.contract_right hW
  --> half : HSLe (star α * W) (hsNorm α)
  refine ⟨half.isHS.isTraceClass_mul hα, ?_, half.mul_right ha⟩
  --> ⊢ ‖trace (R * (star α * W * α) * R')‖ ≤ κ * hsNorm α * (hsNorm α * κ')
  simpa only [hsInner, star_star, mul_assoc] using
    norm_hsInner_le_of_le (half.mul_left hR).star (hα.hsLe.mul_right hR')

/-- A product is small if the two operators act through nearly orthogonal maps `α` and `β`. -/
theorem mul (h : Through α X σ c) (h' : Through β Y τ c') :
    let l := hsNorm (α * star β)
    ‖trace (X * Y)‖ ≤ c * l * c' * l ∧ HSLe (X * Y) (√σ * (c * l * c' * √τ)) := by
  obtain ⟨⟨hα, -, ha, W, hW, rfl⟩, -, -, hb, W', hW', rfl⟩ := And.intro h h'
  --> hα : IsHS α;  ha : ‖α‖ ≤ √σ;  W : H →L[ℂ] H;  hW : ‖W‖ ≤ c;  h : Through α (star α * W * α) σ c
  --> hb : ‖β‖ ≤ √τ;  W' : H →L[ℂ] H;  hW' : ‖W'‖ ≤ c';  h' : Through β (star β * W' * β) τ c'
  --> ⊢ let l := hsNorm (α * star β); ‖trace (star α * W * α * (star β * W' * β))‖ ≤ c * l * c' * l ∧ HSLe (star α * W * α * (star β * W' * β)) (√σ * (c * l * c' * √τ))
  have hl := (hα.mul_right (star β)).hsLe
  --> hl : HSLe (α * star β) (hsNorm (α * star β))
  have link := (hl.mul_left hW).mul_right hW'
  --> link : HSLe (W * (α * star β) * W') (c * hsNorm (α * star β) * c')
  have le := norm_hsInner_le_of_le link.star hl.star
  --> le : ‖hsInner (star (W * (α * star β) * W')) (star (α * star β))‖ ≤ c * hsNorm (α * star β) * c' * hsNorm (α * star β)
  rw [hsInner, star_star, star_mul, star_star, ← mul_assoc,
    ← hα.star.trace_mul_comm (link.isHS.mul_right β)] at le
  --> le : ‖trace (star α * (W * (α * star β) * W' * β))‖ ≤ c * hsNorm (α * star β) * c' * hsNorm (α * star β)
  simpa only [mul_assoc] using
    And.intro le ((link.mul_right hb).mul_left ((norm_star α).trans_le ha))

/-- Two scatterers `X` and `Y`, with the contact term `Z`. -/
theorem norm_trace_add_le (hX : Through α X σ 1) (hY : Through β Y τ 1) (hZ : Through γ Z (σ * τ) 1)
    (hR : ‖R‖ ≤ κ ∧ (1 + X) * R = 1 ∧ R * (1 + X) = 1)
    (hR' : ‖R'‖ ≤ κ' ∧ (1 + Y) * R' = 1 ∧ R' * (1 + Y) = 1)
    (e : 1 + (X + Y + Z) = (1 + X) * (1 + M) * (1 + Y)) (hθ : θ < 1) :
    let c := (κ * κ') ^ 2 * (σ * τ) / (1 - θ)
    ‖trace M‖ + hsNorm M ^ 2 / (2 * (1 - θ)) ≤
      (κ * κ' + c) * hsNorm γ ^ 2 + ((1 + κ * σ) * (1 + κ' * τ) + c) * hsNorm (α * star β) ^ 2 := by
  obtain ⟨iZ, tZ, sZ⟩ := hZ.sandwich hR.1 hR'.1
  --> iZ : IsTraceClass Z;  tZ : ‖trace (R * Z * R')‖ ≤ κ * hsNorm γ * (hsNorm γ * κ')
  --> sZ : HSLe Z (hsNorm γ * √(σ * τ))
  obtain ⟨first, -⟩ := hX.scatter hR.1 hR.2.1 hR.2.2
  --> first : Through α (R * X) σ (1 + κ * σ)
  obtain ⟨second, comm⟩ := hY.scatter hR'.1 hR'.2.1 hR'.2.2
  -- Solve for `M`, which is the contact term less the link, between the two inverses.
  --> second : Through β (R' * Y) τ (1 + κ' * τ);  comm : Y * R' = R' * Y
  replace e : R * (Z - X * Y) * R' = M := by
    rw [show Z - X * Y = (1 + X) * M * (1 + Y) by linear_combination (norm := noncomm_ring) e,
      ← mul_assoc, ← mul_assoc, hR.2.2, one_mul, mul_assoc, hR'.2.1, mul_one]
  have square := ((((sZ.sub (hX.mul hY).2).mul_left hR.1).mul_right hR'.1).congr e).sq_le
  --> square : hsNorm M ^ 2 ≤ (κ * (hsNorm γ * √(σ * τ) + √σ * (1 * hsNorm (α * star β) * 1 * √τ)) * κ') ^ 2
  rw [mul_sub, sub_mul, ← mul_assoc, mul_assoc _ Y, comm] at e
  --> e : R * Z * R' - R * X * (R' * Y) = M
  have i := (iZ.mul_left R).mul_right R'
  --> i : IsTraceClass (R * Z * R')
  have i' := ((hX.sandwich hR.1 hR.1).1.mul_left R).mul_right (R' * Y)
  --> i' : IsTraceClass (R * X * (R' * Y))
  have pos := sub_pos.2 hθ
  --> pos : 0 < 1 - θ
  dsimp only
  --> ⊢ … ≤ (κ * κ' + (κ * κ') ^ 2 * (σ * τ) / (1 - θ)) * hsNorm γ ^ 2 + ((1 + κ * σ) * (1 + κ' * τ) + (κ * κ') ^ 2 * (σ * τ) / (1 - θ)) * hsNorm (α * star β) ^ 2
  grw [square, ← e, i.trace_sub i', norm_sub_le, tZ, (first.mul second).1, mul_pow, mul_pow,
    add_sq_le]
  --> ⊢ κ * hsNorm γ * (hsNorm γ * κ') + (1 + κ * σ) * hsNorm (α * star β) * (1 + κ' * τ) * hsNorm (α * star β) + κ ^ 2 * (2 * ((hsNorm γ * √(σ * τ)) ^ 2 + (√σ * (1 * hsNorm (α * star β) * 1 * √τ)) ^ 2)) * κ' ^ 2 / (2 * (1 - θ)) ≤ …
  simp only [mul_pow, sq_sqrt hX.2.1, sq_sqrt hY.2.1, sq_sqrt hZ.2.1, ← div_div]
  --> ⊢ … + κ ^ 2 * (2 * (hsNorm γ ^ 2 * (σ * τ) + σ * (1 ^ 2 * hsNorm (α * star β) ^ 2 * 1 ^ 2 * τ))) * κ' ^ 2 / 2 / (1 - θ) ≤ (κ * κ' + κ ^ 2 * κ' ^ 2 * (σ * τ) / (1 - θ)) * hsNorm γ ^ 2 + ((1 + κ * σ) * (1 + κ' * τ) + κ ^ 2 * κ' ^ 2 * (σ * τ) / (1 - θ)) * hsNorm (α * star β) ^ 2
  exact le_of_eq (by ring)

end Through

end Operators

variable {g u v : Space → ℂ}

/-! ### Two kicks in the sea -/

/-- The polar decomposition of a field: `P g P` acts through `α = √|g| P`. -/
theorem exists_through (hi : Integrable g) (h : ∀ z, ‖g z‖ ≤ σ) :
    ∃ α, Through α (compress g) σ 1 ∧ star α * α = compress (‖g ·‖) := by
  have m := hi.aemeasurable
  --> m : AEMeasurable g volume
  have le (z) : ‖(√‖g z‖ : ℂ)‖ ≤ √σ :=
    (Complex.norm_of_nonneg (sqrt_nonneg _)).trans_le (sqrt_le_sqrt (h z))
  have one (z) : ‖g z / ‖g z‖‖ ≤ 1 := by simpa using div_self_le_one ‖g z‖
  have bounded {f : Space → ℂ} {c} (h : ∀ z, ‖f z‖ ≤ c) (hf : AEMeasurable f) :=
    memLp_top_of_bound hf.aestronglyMeasurable c (.of_forall h)
  --> bounded : ∀ {f : Space → ℂ} {c : ℝ}, (∀ (z : Space), ‖f z‖ ≤ c) → AEMeasurable f volume → MemLp f ⊤ volume
  have hf := bounded le (by fun_prop)
  --> hf : MemLp (fun z => ↑√‖g z‖) ⊤ volume
  have hw := bounded one (by fun_prop)
  --> hw : MemLp (fun z => g z / ↑‖g z‖) ⊤ volume
  have key {w g' : Space → ℂ} (hw : MemLp w ⊤) (hi : Integrable g') (e : ∀ z, ‖g z‖ * w z = g' z) :
      star (mulOp (√‖g ·‖) * fermiProj 1) * mulOp w * (mulOp (√‖g ·‖) * fermiProj 1) =
        compress g' := by
    obtain rfl : (fun z => √‖g z‖ * w z * √‖g z‖) = g' :=
      funext fun z => by rw [mul_right_comm, ← Complex.ofReal_mul, mul_self_sqrt (norm_nonneg _), e]
    --> ⊢ … = compress fun z => ↑√‖g z‖ * w z * ↑√‖g z‖
    rw [compress, ← fermiProj_mulOp_fermiProj 1 ((hf.fun_mul (r := ⊤) hw).fun_mul hf) hi,
      mulOp_mul (hf.fun_mul hw) hf, mulOp_mul hf hw, star_mul, star_fermiProj, star_mulOp hf]
    --> ⊢ (fermiProj 1 * mulOp fun x => (starRingEnd ℂ) ↑√‖g x‖) * mulOp w * … = fermiProj 1 * ((mulOp fun z => ↑√‖g z‖) * mulOp w * mulOp fun z => ↑√‖g z‖) * fermiProj 1
    simp only [Complex.conj_ofReal, mul_assoc]
  have e := key (memLp_top_const 1) hi.norm.ofReal fun _ => mul_one _
  --> e : (star ((mulOp fun x => ↑√‖g x‖) * fermiProj 1) * mulOp fun x => 1) * ((mulOp fun x => ↑√‖g x‖) * fermiProj 1) = compress fun x => ↑‖g x‖
  rw [mulOp_const, one_smul, mul_one] at e
  --> e : … * … = compress fun x => ↑‖g x‖
  exact ⟨_, ⟨IsTraceClass.isHS_of_star_mul_self
      (e ▸ (isFrame_fermiVec 1).isTraceClass_mixture hi.norm.ofReal),
    (norm_nonneg _).trans (h 0),
    (norm_mul_le_of_le (norm_mulOp_le hf le) norm_fermiProj_le).trans_eq (mul_one _), _,
    norm_mulOp_le hw one, key hw hi fun z => mul_div_cancel_of_imp' (by simp)⟩, e⟩

/-- The exponential contracts the left half-plane. -/
theorem norm_mul_exp_sub_le {z L : ℂ} (h : ‖z‖ ≤ 1) (h' : ‖z * .exp L‖ ≤ 1) :
    ‖z * .exp L - z‖ ≤ ‖L‖ := by
  have le (w : ℂ) (hw : w.re ≤ max 0 L.re) : ‖z * .exp w‖ ≤ 1 := by
    rw [norm_mul, Complex.norm_exp] at h' ⊢
    --> h' : ‖z‖ * rexp L.re ≤ 1  ⊢ ‖z‖ * rexp w.re ≤ 1
    grw [hw]
    --> ⊢ ‖z‖ * rexp (max 0 L.re) ≤ 1
    exact max_rec' (‖z‖ * exp · ≤ 1) (by simpa) h'
  simpa using (convex_halfSpace_re_le _).norm_image_sub_le_of_norm_hasDerivWithin_le (x := 0)
    (fun w _ => (w.hasDerivAt_exp.const_mul z).hasDerivWithinAt) le (le_max_left 0 L.re)
    (le_max_right 0 L.re)

/-- The trace of two fields on the sea is their interaction through the squared density matrix. -/
theorem trace_compress_mul {f g : Space → ℝ} (hf : Integrable f) (hg : Integrable g) :
    trace (compress (f ·) * compress (g ·)) = ∫ z, convFermiSq 1 f z * g z := by
  have hF := isFrame_fermiVec 1
  --> hF : IsFrame (fermiVec 1) (fermiKernel 1 0)
  rw [← star_star (compress (f ·)), ← hsInner, hF.hsInner_mixture (g := (g ·)) hg.ofReal]
  --> ⊢ ∫ (x : Space), ↑(g x) * inner ℂ ((star (compress fun x => ↑(f x))) (fermiVec 1 x)) (fermiVec 1 x) ∂volume = …
  refine integral_congr_ae (.of_forall fun z => ?_) |>.trans integral_complex_ofReal
  --> z : Space
  --> ⊢ ↑(g z) * inner ℂ ((star (compress fun x => ↑(f x))) (fermiVec 1 z)) (fermiVec 1 z) = ↑(convFermiSq 1 f z * g z)
  simp only [← inner_star_apply (star _), star_star, hF.inner_mixture (g := (f ·)) hf.ofReal,
    inner_fermiVec, fermiKernel_sub_comm 1 z, ← Complex.ofReal_mul, integral_complex_ofReal,
    convFermiSq, sq, mul_comm (g z)]

theorem convFermiSq_eq_seen (p : ℕ) (u : Space → ℂ) (z : Space) :
    convFermiSq 1 (‖u · - 1‖ ^ p) z = ν * seen p u fun t => freeHoleDensity (t - z) := by
  simp only [seen, freeHoleDensity, div_pow, ← mul_div_assoc, integral_div, ← mul_assoc, ← sq]
  --> ⊢ … = (ν ^ 2 * ∫ (a : Space), ‖u a - 1‖ ^ p * fermiKernel 1 (a - z) ^ 2) / ν ^ 2
  exact (mul_div_cancel_left₀ _ (pow_pos ν_pos 2).ne').symm

variable (hu : IsGentle u s) (hu' : IsGentle (fun z => conj (u z)) s) (hv : IsGentle v t)
  (hs : s < 1) (ht : t < 1) (hσ : ∀ z, ‖u z - 1‖ ≤ σ) (hτ : ∀ z, ‖v z - 1‖ ≤ τ)
include hu hu' hv hs ht hσ hτ

/-- The logarithm of the joint determinant, in terms of the pairs `M` that the kicks share. -/
theorem exists_log_seaDet_mul :
    let M := star (amplitude 1 fun z => conj (u z)) * amplitude 1 v
    let size := ‖trace M‖ + hsNorm M ^ 2 / (2 * (1 - s * t))
    let κ := 1 / √(1 - s ^ 2)
    let κ' := 1 / √(1 - t ^ 2)
    let c := (κ * κ') ^ 2 * (σ * τ) / (1 - s * t)
    ∃ L, seaDet 1 (fun z => u z * v z) = seaDet 1 u * seaDet 1 v * .exp L ∧ ‖L‖ ≤ size ∧
      size ≤ (κ * κ' + c) * seen 1 u (‖v · - 1‖) + ((1 + κ * σ) * (1 + κ' * τ) + c) *
        seen 1 u fun z => seen 1 v fun y => freeHoleDensity (y - z) := by
  have hF := isFrame_fermiVec 1
  --> hF : IsFrame (fermiVec 1) (fermiKernel 1 0)
  have hi : Integrable fun z => (u z - 1) * (v z - 1) :=
    hu.integrable.mul_of_top_left hv.memLp_sub_one
  obtain ⟨α, hX, eα⟩ := exists_through hu.integrable hσ
  --> α : Orbital →L[ℂ] Orbital;  hX : Through α (compress fun x => u x - 1) σ 1
  --> eα : star α * α = compress fun x => ↑‖u x - 1‖
  obtain ⟨β, hY, eβ⟩ := exists_through hv.integrable hτ
  --> β : Orbital →L[ℂ] Orbital;  hY : Through β (compress fun x => v x - 1) τ 1
  --> eβ : star β * β = compress fun x => ↑‖v x - 1‖
  obtain ⟨γ, hZ, eγ⟩ := exists_through hi fun z => norm_mul_le_of_le (hσ z) (hτ z)
  -- Two kicks meet where they overlap, and through the exchange hole.
  --> γ : Orbital →L[ℂ] Orbital;  hZ : Through γ (compress fun z => (u z - 1) * (v z - 1)) (σ * τ) 1
  --> eγ : star γ * γ = compress fun x => ↑‖(u x - 1) * (v x - 1)‖
  have contact : hsNorm γ ^ 2 = seen 1 u (‖v · - 1‖) := by
    rw [← Complex.ofReal_inj, ← hZ.1.hsInner_self, hsInner, eγ,
      trace_mixture_fermiVec 1 (by exact hi.norm.ofReal), integral_complex_ofReal, mul_comm]
    --> ⊢ ↑(fermiKernel 1 0) * ↑(∫ (x : Space), ‖(u x - 1) * (v x - 1)‖) = ↑(seen 1 u fun x => ‖v x - 1‖)
    simp only [seen, pow_one, norm_mul, Complex.ofReal_mul]
  have link : hsNorm (α * star β) ^ 2 =
      seen 1 u fun z => seen 1 v fun y => freeHoleDensity (y - z) := by
    have h := hsNorm_star_mul_sq hY.1.star hX.1.star
    --> h : ↑(hsNorm (star (star β) * star α) ^ 2) = hsInner (star β * star (star β)) (star α * star (star α))
    have e := convFermiSq_eq_seen 1 v
    --> e : ∀ (z : Space), convFermiSq 1 (fun x => ‖v x - 1‖ ^ 1) z = ν * seen 1 v fun t => freeHoleDensity (t - z)
    rw [← hsNorm_star] at h
    --> h : ↑(hsNorm (star (star (star β) * star α)) ^ 2) = hsInner (star β * star (star β)) (star α * star (star α))
    simp only [hsInner, star_mul, star_star, pow_one] at h e
    --> h : ↑(hsNorm (α * star β) ^ 2) = trace (star β * β * (star α * α))
    --> e : ∀ (z : Space), convFermiSq 1 (fun x => ‖v x - 1‖) z = ν * seen 1 v fun t => freeHoleDensity (t - z)
    rw [eα, eβ, trace_compress_mul hv.integrable.norm hu.integrable.norm, Complex.ofReal_inj] at h
    --> h : hsNorm (α * star β) ^ 2 = ∫ (z : Space), convFermiSq 1 (fun a => ‖v a - 1‖) z * ‖u z - 1‖
    rw [h, seen, ← integral_const_mul]
    --> ⊢ ∫ (z : Space), convFermiSq 1 (fun a => ‖v a - 1‖) z * ‖u z - 1‖ = ∫ (a : Space), ν * (‖u a - 1‖ ^ 1 * seen 1 v fun y => freeHoleDensity (y - a))
    simp only [e, pow_one, mul_assoc, mul_comm (seen ..)]
  have inverse {u s} (h : IsGentle u s) (hs : s < 1) :=
    h.toeplitz_eq 1 ▸ And.intro
      (norm_seaInverse_le h.1 h.norm_excitation_le hs) (And.intro h.mul_inverse h.inverse_mul)
  -- Divide out their separate determinants, and bound the logarithm of what is left.
  --> inverse : ∀ {u : Space → ℂ} {s : ℝ}, IsGentle u s → s < 1 → ‖seaInverse 1 u‖ ≤ 1 / √(1 - s ^ 2) ∧ (1 + mixture volume (fermiVec 1) fun x => u x - 1) * seaInverse 1 u = 1 ∧ seaInverse 1 u * (1 + mixture volume (fermiVec 1) fun x => u x - 1) = 1
  obtain ⟨hM, e, det⟩ := hu.seaDet_mul 1 hv.1.1 hu.mul_inverse hv.inverse_mul
  --> hM : IsTraceClass (seaInverse 1 u * star (excitation 1 fun x => (starRingEnd ℂ) (u x)) * (excitation 1 v * seaInverse 1 v))
  --> e : (toeplitz 1 fun x => u x * v x) = toeplitz 1 u * (1 + seaInverse 1 u * star (excitation 1 fun x => (starRingEnd ℂ) (u x)) * (excitation 1 v * seaInverse 1 v)) * toeplitz 1 v
  --> det : (seaDet 1 fun x => u x * v x) = seaDet 1 u * fredholmDet (1 + seaInverse 1 u * star (excitation 1 fun x => (starRingEnd ℂ) (u x)) * (excitation 1 v * seaInverse 1 v)) * seaDet 1 v
  have sum (z) : u z * v z - 1 = u z - 1 + (v z - 1) + (u z - 1) * (v z - 1) := by ring
  simp only [hu.toeplitz_eq, hv.toeplitz_eq, (hu.1.1.mul hv.1.1).toeplitz_eq, sum,
    hF.mixture_add (hu.integrable.fun_add hv.integrable) hi,
    hF.mixture_add hu.integrable hv.integrable] at e
  --> e : 1 + (((mixture volume (fermiVec 1) fun x => u x - 1) + mixture volume (fermiVec 1) fun x => v x - 1) + mixture volume (fermiVec 1) fun z => (u z - 1) * (v z - 1)) = (1 + mixture volume (fermiVec 1) fun x => u x - 1) * … * (1 + mixture volume (fermiVec 1) fun x => v x - 1)
  have small := (norm_star _).trans_le hu'.norm_le
  --> small : ‖star (amplitude 1 fun z => (starRingEnd ℂ) (u z))‖ ≤ s
  rw [amplitude, star_mul, seaInverse, ← star_toeplitz 1 hu.memLp, Ring.inverse_star,
    star_star] at small ⊢
  --> small : ‖Ring.inverse (toeplitz 1 u) * star (excitation 1 fun z => (starRingEnd ℂ) (u z))‖ ≤ s
  --> ⊢ let M := Ring.inverse (toeplitz 1 u) * star (excitation 1 fun z => (starRingEnd ℂ) (u z)) * amplitude 1 v; …
  have lt := (mul_le_of_le_one_right hu.nonneg ht.le).trans_lt hs
  --> lt : s * t < 1
  obtain ⟨δ, log, hδ, -⟩ := hM.exists_log_fredholmDet (norm_mul_le_of_le small hv.norm_le) lt
  --> δ : ℂ
  --> log : fredholmDet (1 + seaInverse 1 u * star (excitation 1 fun x => (starRingEnd ℂ) (u x)) * (excitation 1 v * seaInverse 1 v)) = Complex.exp (trace (seaInverse 1 u * star (excitation 1 fun x => (starRingEnd ℂ) (u x)) * (excitation 1 v * seaInverse 1 v)) - δ)
  --> hδ : ‖δ‖ ≤ hsNorm (seaInverse 1 u * star (excitation 1 fun x => (starRingEnd ℂ) (u x)) * (excitation 1 v * seaInverse 1 v)) ^ 2 / (2 * (1 - s * t))
  rw [det, log, mul_right_comm, ← contact, ← link]
  --> ⊢ let M := …; let size := …; let κ := 1 / √(1 - s ^ 2); let κ' := 1 / √(1 - t ^ 2); let c := …; ∃ L, seaDet 1 u * seaDet 1 v * Complex.exp (trace (seaInverse 1 u * star (excitation 1 fun x => (starRingEnd ℂ) (u x)) * (excitation 1 v * seaInverse 1 v)) - δ) = … ∧ ‖L‖ ≤ size ∧ size ≤ (κ * κ' + c) * hsNorm γ ^ 2 + ((1 + κ * σ) * (1 + κ' * τ) + c) * hsNorm (α * star β) ^ 2
  exact ⟨_, rfl, norm_sub_le_of_le le_rfl hδ,
    hX.norm_trace_add_le hY hZ (inverse hu hs) (inverse hv ht) e lt⟩

/-- **The determinant of two distant kicks.** -/
theorem norm_seaDet_sub_le_seen :
    let κ := 1 / √(1 - s ^ 2)
    let κ' := 1 / √(1 - t ^ 2)
    let c := (κ * κ') ^ 2 * (σ * τ) / (1 - s * t)
    ‖seaDet 1 (fun z => u z * v z) - seaDet 1 u * seaDet 1 v‖ ≤
      (κ * κ' + c) * seen 1 u (‖v · - 1‖) + ((1 + κ * σ) * (1 + κ' * τ) + c) *
        seen 1 u fun z => seen 1 v fun y => freeHoleDensity (y - z) := by
  obtain ⟨L, e, le, size⟩ := exists_log_seaDet_mul hu hu' hv hs ht hσ hτ
  --> L : ℂ;  e : (seaDet 1 fun z => u z * v z) = seaDet 1 u * seaDet 1 v * Complex.exp L
  --> le : ‖L‖ ≤ ‖trace (star (amplitude 1 fun z => (starRingEnd ℂ) (u z)) * amplitude 1 v)‖ + hsNorm (star (amplitude 1 fun z => (starRingEnd ℂ) (u z)) * amplitude 1 v) ^ 2 / (2 * (1 - s * t))
  have one := (hu.1.1.mul hv.1.1).norm_seaDet_le_one (kF := 1)
  --> one : ‖seaDet 1 fun x => u x * v x‖ ≤ 1
  rw [e] at one ⊢
  --> one : ‖seaDet 1 u * seaDet 1 v * Complex.exp L‖ ≤ 1
  --> ⊢ let κ := 1 / √(1 - s ^ 2); let κ' := 1 / √(1 - t ^ 2); let c := …; ‖seaDet 1 u * seaDet 1 v * Complex.exp L - seaDet 1 u * seaDet 1 v‖ ≤ …
  exact (norm_mul_exp_sub_le
    ((norm_mul_le_of_le hu.norm_seaDet_le_one hv.norm_seaDet_le_one).trans_eq
      (one_mul _)) one).trans (le.trans size)

end Jellium.Growth

end Jellium.Upper.Growth.Distant

section Jellium.Upper.Growth.SpinPair

/-!
# The correlation for one pair of spins

If each dipole's hole didn't feel the other dipole, their density matrix would be the joint
determinant of the two seas times their own entries. `spinResidual` is what that leaves out. We
bound it for distant dipoles, where it is small.
-/

open MeasureTheory Finset Real Jellium.Kick Jellium.Dipoles Jellium.Math
open scoped Shortcuts

namespace Jellium.Growth

variable {J : ℕ → Space → ℝ} {A B : Dipole} {κ κ' g g' δ δ' α : ℝ}

/-- The density matrix for parallel spins (`τ = 0`) or opposite ones, less the mean of both kicks
times the own entries. -/
noncomputable def spinResidual (J : ℕ → Space → ℝ) (τ : ℕ) (A B : Dipole) : ℂ :=
  let w (s t : ℕ) (z : Space) := dipoleKick (J s) A z * dipoleKick (J t) B z
  cis (J τ (B.1 - A.1) - J τ (B.2 - A.2)) *
      (if τ = 0 then seaMoment 1 (w 0 0) ![A.1, B.1] ![A.2, B.2] / ν ^ 2 * seaDet 1 (w 1 1)
        else seaMoment 1 (w 0 1) ![A.1] ![A.2] / ν * (seaMoment 1 (w 1 0) ![B.1] ![B.2] / ν)) -
    ownEntry J A * ownEntry J B * (seaDet 1 (w (1 - τ) 1) * seaDet 1 (w τ 0))

/-- The phase between the two electrons is near 1, unless an end of one dipole feels the other's
kick. -/
theorem IsCentral.norm_phase_le {f : Space → ℝ} (hf : IsCentral f) (A B : Dipole) :
    ‖cis (f (B.1 - A.1) - f (B.2 - A.2)) - 1‖ ≤
      ‖dipoleKick f A B.1 - 1‖ + ‖dipoleKick f B A.2 - 1‖ := by
  rw [← sub_add_sub_cancel _ (f (B.1 - A.2)) (f _), cis_add]
  --> ⊢ ‖cis (f (B.1 - A.1) - f (B.1 - A.2)) * cis (f (B.1 - A.2) - f (B.2 - A.2)) - 1‖ ≤ …
  refine (norm_sub_le_norm_sub_add_norm_sub _ (dipoleKick f B A.2) 1).trans ?_
  --> ⊢ ‖… - dipoleKick f B A.2‖ + ‖dipoleKick f B A.2 - 1‖ ≤ …
  simp only [dipoleKick, hf.comm A.2, ← sub_one_mul, norm_mul, norm_cis, mul_one, le_rfl]

end Jellium.Growth

end Jellium.Upper.Growth.SpinPair

section Jellium.Upper.Sharp.Quadrature.Far

/-!
# The remainder of two distant dipoles

Every term needs two hole lines between the dipoles, or an overlap of their kicks. So the remainder
falls like the fourth power of their distance.

The dipoles `A` and `B` are real, and belong to the shells `a` and `b`. All four gaps between their
ends reach layer `k` of the tapers (`Majorants.lean`). Beyond their last layers, all tapers fall by
a further factor `θ`, which we carry along. Two kicks *share* a pair, if one absorbs a particle and
a hole that the other has excited.

## Main statement

* `AreFar.norm_remainder_le`.
-/

open MeasureTheory Finset Real Numerics Jellium.Math Jellium.Kick Jellium.Growth Jellium.Dipoles
open scoped Shortcuts ComplexConjugate

noncomputable section

namespace Jellium.Sharp.Grid

/-- `x` is an end of the dipole. -/
inductive IsEnd (A : Dipole) : Space → Prop | fst : IsEnd A A.1 | snd : IsEnd A A.2

/-- Across each gap, all tapers are at most `θ` times their bounds beyond layer `k`. -/
structure AreFar (a b k : ℕ) (θ : ℝ) (A B : Dipole) : Prop where
  first : InShell a A
  second : InShell b B
  pos : 0 < θ
  le_one : θ ≤ 1
  le {x y} : IsEnd A x → IsEnd B y → ∀ w, between w x y ≤ θ * grid_beyond w k

/-- The remainder for parallel spins (`τ = 0`) or opposite ones. -/
def spinRemainder (τ : ℕ) (A B : Dipole) : ℂ :=
  let p (s t : ℕ) := pairSeries (kick s A) (kick t B)
  let K (s t : ℕ) := sharedPair (kick s A) (kick t B)
  spinResidual dataPhase τ A B + coherence dataPhase A * coherence dataPhase B *
    (p (1 - τ) 1 * p τ 0 + p (1 - τ) 1 * K (1 - τ) 1 + p τ 0 * K τ 0)

variable {a b k s t p w capped : ℕ} {θ M N m n : ℝ} {A B : Dipole} {x y : Space}

theorem IsSolved.det_ne (hA : IsSolved a A) (hB : IsSolved b B) (hs : s < 2) (ht : t < 2) :
    seaDet 1 (kick s A) * seaDet 1 (kick t B) ≠ 0 :=
  mul_ne_zero (norm_pos_iff.1 (hA.gentle s hs).norm_seaDet_pos)
    (norm_pos_iff.1 (hB.gentle t ht).norm_seaDet_pos)

theorem IsSolved.seaDet_mul (hA : IsSolved a A) (hB : IsSolved b B) (hs : s < 2) (ht : t < 2) :
    seaDet 1 (fun z => kick s A z * kick t B z) =
      (pairSeries (kick s A) (kick t B) + 1) * (seaDet 1 (kick s A) * seaDet 1 (kick t B)) := by
  rw [pairSeries, sub_add_cancel, div_mul_cancel₀ _ (hA.det_ne hB hs ht)]

/-- The remainder is the sum of those for the two relative spins. Of the determinants, the long
range leaves only terms of the second order. -/
theorem IsSolved.remainder_eq (hA : IsSolved a A) (hB : IsSolved b B) :
    remainder dataPhase A B = spinRemainder 0 A B + spinRemainder 1 A B := by
  have e (τ A) : kickedGamma₁ (fun _ => 1) (bySpins dataPhase) τ A = coherence dataPhase A * ν := by
    cases τ <;> simp [coherence, kickedGamma₁, bySpins, ν_pos.ne']
  --> e : ∀ (τ : Bool) (A : Dipole), kickedGamma₁ (fun x => 1) (bySpins dataPhase) τ A = coherence dataPhase A * ↑ν
  have := Complex.ofReal_ne_zero.2 ν_pos.ne'
  --> this : ↑ν ≠ 0
  simp only [remainder, correlation, kickedConnected, e, Fintype.sum_bool]
  --> ⊢ (kickedGamma₂ (fun x => 1) (bySpins dataPhase) true true A B - coherence dataPhase A * ↑ν * (coherence dataPhase B * ↑ν) + (kickedGamma₂ (fun x => 1) (bySpins dataPhase) true false A B - coherence dataPhase A * ↑ν * (coherence dataPhase B * ↑ν))) / ↑ν ^ 2 - longRange dataPhase A B = …
  simp (disch := omega) [longRange, throughSeas, hA.mild, hB.mild, sum_range_succ, kickedGamma₂,
    bySpins, spinRemainder, spinResidual, hA.seaDet_mul hB, hA.mild.coherence_eq isPhase_dataPhase,
    hB.mild.coherence_eq isPhase_dataPhase]
  field

theorem sqrt_mul_sqrt_le (hm : m ≤ M) (hn : n ≤ M) (h : 0 ≤ M) : √m * √n ≤ M := by
  grw [hm, hn, mul_self_sqrt h]

namespace AreFar

variable (F : AreFar a b k θ A B)
include F

theorem symm : AreFar b a k θ B A :=
  ⟨F.second, F.first, F.pos, F.le_one, fun hy hx w => between_comm.trans_le (F.le hx hy w)⟩

theorem norm_le {z : ℂ} (h : ‖z‖ ≤ θ * M) : ‖z‖ ≤ M :=
  h.trans (mul_le_of_le_one_left
    (nonneg_of_mul_nonneg_right ((norm_nonneg z).trans h) F.pos) F.le_one)

theorem join_le (hm : m ≤ θ * M) (hn : n ≤ θ * N) : (√m + √n) ^ 2 ≤ θ * grid_join M N := by
  grw [hm, hn, sqrt_mul F.pos.le, sqrt_mul F.pos.le, ← mul_add, mul_pow, sq_sqrt F.pos.le,
    grid_join]

theorem about_le (hx : IsEnd A x) (w : ℕ) : about w B x ≤ θ * (2 * grid_beyond w k) :=
  (add_le_add (F.le hx .fst w) (F.le hx .snd w)).trans_eq (by ring)

variable (H : HasTapers)
include H

theorem seen_le {φ : Space → ℝ} (hs : s < 2) (hp : p < 2)
    (hw : w ≤ 2 * grid_kicks) (h₀ : ∀ z, 0 ≤ φ z) (h : ∀ z, φ z ≤ about w B z) :
    seen (p + 1) (kick s A) φ ≤ θ * (4 * grid_beyond (grid_seen (grid_kick a s (p + 1)) w) k) := by
  grw [H.seen_le hs F.first hp hw h₀ h, F.symm.about_le .fst, F.symm.about_le .snd]; /-> ⊢ θ * (2 * …) + θ * (2 * grid_beyond (grid_seen (grid_kick a s (p + 1)) w) k) ≤ θ * (4 * grid_beyond (grid_seen (grid_kick a s (p + 1)) w) k) -/ linarith

/-- The overlap of two kicks through a free hole. -/
theorem seen_seen_le {q : ℕ} (hs : s < 2) (ht : t < 2) (hp : p < 2) (hq : q < 2) :
    seen (p + 1) (kick s A) (fun y => seen (q + 1) (kick t B) fun z => freeHoleDensity (z - y)) ≤
      θ * (4 *
        grid_beyond (grid_seen (grid_kick a s (p + 1)) (grid_seen (grid_kick b t (q + 1)) 0)) k) :=
  F.seen_le H hs hp (by have := (H.kicks b F.second.1 t ht q hq).1; unfold grid_seen; /-> this : 1 ≤ grid_kick b t (q + 1) ∧ grid_kick b t (q + 1) ≤ grid_kicks  ⊢ grid_kicks * (0 + 1) + grid_kick b t (q + 1) ≤ 2 * grid_kicks -/ omega)
    (fun _ => mul_nonneg ν_pos.le (by unfold freeHoleDensity; /-> ⊢ 0 ≤ ∫ (z : Space), ‖kick t B z - 1‖ ^ (q + 1) * (fun z => (fermiKernel 1 (z - x✝) / ν) ^ 2) z -/ positivity))
    (H.seen_free_le ht F.second hq)

variable (solved : AllSolved)
include solved

/-- The density of a hole at the other dipole. -/
theorem holeDensity_le (hx : IsEnd A x) (hy : IsEnd B y) :
    holeDensity (kick 0 A) x y ≤ θ * grid_hole a k := by
  have hA := solved F.first
  --> hA : IsSolved a A
  grw [holeDensity, norm_green_le]
  --> ⊢ (√(freeHoleDensity (y - x)) + √(Growth.scattered (kick 0 A) x y)) ^ 2 ≤ θ * grid_hole a k
  refine F.join_le (H.freeHoleDensity_le.trans (F.symm.le hy hx 0)) ?_
  --> ⊢ Growth.scattered (kick 0 A) x y ≤ θ * (grid_inverse ^ 2 * (2 * grid_beyond (grid_seen (grid_kick a 0 2) 0) k))
  grw [scattered_le_seen (hA.gentle 0 two_pos).1 (hA.inverse_le two_pos),
    H.seen_free_le two_pos F.first one_lt_two, F.symm.about_le hy, mul_left_comm]

/-- What a hole at an end of the first dipole sees of the second one's kick. -/
theorem sees_le (hs : s < 2) (hx : IsEnd A x) (hp : p < 2) :
    seen (p + 1) (kick s B) (holeDensity (kick 0 A) x) ≤ θ * grid_sees (p + 1) s a b k := by
  have hA := solved F.first
  --> hA : IsSolved a A
  have hv := (isPhase_dataPhase s).isKick B
  --> hv : IsKick (dipoleKick (dataPhase s) B)
  have parts := (IsDressed.of_norm_le (y := x) (hA.inverse_le two_pos)).seen_le hv p.succ_ne_zero 0
  --> parts : (seen p.succ (dipoleKick (dataPhase s) B) fun z => holeDensity (kick 0 A) x (z - 0)) ≤ (√(seen p.succ (dipoleKick (dataPhase s) B) fun z => freeHoleDensity (z - (0 + x))) + √(seen p.succ (dipoleKick (dataPhase s) B) fun z => Growth.scattered (kick 0 A) x (z - 0))) ^ 2
  have wave := seen_scattered_le (hA.gentle 0 two_pos).1
    (hA.inverse_le two_pos) hv p.succ_ne_zero x 0
  --> wave : (seen p.succ (dipoleKick (dataPhase s) B) fun z => Growth.scattered (kick 0 A) x (z - 0)) ≤ grid_inverse ^ 2 * seen 2 (kick 0 A) fun t => seen p.succ (dipoleKick (dataPhase s) B) fun z => freeHoleDensity (z - (t - -0))
  simp only [neg_zero, sub_zero, zero_add] at parts wave
  --> parts : (seen p.succ (dipoleKick (dataPhase s) B) fun z => holeDensity (kick 0 A) x z) ≤ (√(seen p.succ (dipoleKick (dataPhase s) B) fun z => freeHoleDensity (z - x)) + √(seen p.succ (dipoleKick (dataPhase s) B) fun z => Growth.scattered (kick 0 A) x z)) ^ 2
  --> wave : (seen p.succ (dipoleKick (dataPhase s) B) fun z => Growth.scattered (kick 0 A) x z) ≤ grid_inverse ^ 2 * seen 2 (kick 0 A) fun t => seen p.succ (dipoleKick (dataPhase s) B) fun z => freeHoleDensity (z - t)
  refine parts.trans (F.join_le ((H.seen_free_le hs F.second hp x).trans (F.about_le hx _)) ?_)
  --> ⊢ (seen p.succ (dipoleKick (dataPhase s) B) fun z => Growth.scattered (kick 0 A) x z) ≤ θ * (grid_inverse ^ 2 * (4 * grid_beyond (grid_seen (grid_kick a 0 2) (grid_seen (grid_kick b s (p + 1)) 0)) k))
  grw [wave, F.seen_seen_le H two_pos hs one_lt_two hp, mul_left_comm]

/-- To first order, the second kick shifts the first dipole's entry by `l`. We bound that shift, the
rest of the change, and that rest together with exchange. -/
theorem exists_shift (hs : s < 2) :
    letI w (z) := kick 0 A z * kick s B z
    letI M (A : Dipole) := seaMoment 1 w ![A.1] ![A.2] / ν
    ∃ l, ‖l‖ ≤ θ * grid_sees 1 s a b k ∧
      ‖M A - seaDet 1 w * (ownEntry dataPhase A - l)‖ ≤ θ * grid_sees 2 s a b k ∧
      ‖seaMoment 1 w ![A.1, B.1] ![A.2, B.2] / ν ^ 2 - M B * (ownEntry dataPhase A - l)‖ ≤
        θ * grid_join (grid_sees 2 s a b k) (grid_hole a k) := by
  obtain ⟨l, shift, -, -, rest, -, exchange⟩ :=
    Growth.exists_shift ((solved F.first).gentle 0 two_pos).1
      le_rfl ((isPhase_dataPhase s).isKick B) A B
  --> l : ℂ
  --> shift : ‖l‖ ≤ 2⁻¹ * ((fun n y => seen n (dipoleKick (dataPhase s) B) (holeDensity (kick 0 A) y)) 1 A.1 + (fun n y => seen n (dipoleKick (dataPhase s) B) (holeDensity (kick 0 A) y)) 1 A.2)
  --> rest : ‖(fun A_1 => seaMoment 1 (fun z => kick 0 A z * dipoleKick (dataPhase s) B z) ![A_1.1] ![A_1.2] / ↑ν) A - (seaDet 1 fun z => kick 0 A z * dipoleKick (dataPhase s) B z) * (green (kick 0 A) A.1 A.2 - l)‖ ≤ √((fun n y => seen n (dipoleKick (dataPhase s) B) (holeDensity (kick 0 A) y)) 2 A.1) * √((fun n y => seen n (dipoleKick (dataPhase s) B) (holeDensity (kick 0 A) y)) 2 A.2)
  have sees {x} (hx : IsEnd A x) (p) (hp : p < 2 := by omega) := F.sees_le H solved hs hx hp
  --> sees : ∀ {x : Space}, IsEnd A x → ∀ (p : ℕ), autoParam (p < 2) exists_shift._auto_1_1 → seen (p + 1) (kick s B) (holeDensity (kick 0 A) x) ≤ θ * grid_sees (p + 1) s a b k
  have line {x y} (hx : IsEnd A x) (hy : IsEnd B y) :=
    F.join_le (sees hx 1) (F.holeDensity_le H solved hx hy)
  --> line : ∀ {x y : Space}, IsEnd A x → IsEnd B y → (√(seen (1 + 1) (kick s B) (holeDensity (kick 0 A) x)) + √(holeDensity (kick 0 A) x y)) ^ 2 ≤ θ * grid_join (grid_sees (1 + 1) s a b k) (grid_hole a k)
  refine ⟨l, by linarith [sees .fst 0, sees .snd 0],
    rest.trans (sqrt_mul_sqrt_le (sees .fst 1) (sees .snd 1) (mul_nonneg F.pos.le (sq_nonneg _))),
    exchange.trans ?_⟩
  --> ⊢ (√((fun n y => seen n (dipoleKick (dataPhase s) B) (holeDensity (kick 0 A) y)) 2 A.1) + √(holeDensity (kick 0 A) A.1 B.2)) * (√((fun n y => seen n (dipoleKick (dataPhase s) B) (holeDensity (kick 0 A) y)) 2 A.2) + √(holeDensity (kick 0 A) A.2 B.1)) ≤ …
  linarith [(two_mul_le_add_sq _ _).trans (add_le_add (line .fst .snd) (line .snd .fst))]

variable (cap : capped ≠ 0 → θ = 1)
include cap

/-- **The amplitudes for shared pairs**: that for one or more, and that for just one. -/
theorem shared_le (hs : s < 2) (ht : t < 2) :
    max ‖pairSeries (kick s A) (kick t B)‖ ‖sharedPair (kick s A) (kick t B)‖ ≤
      θ * grid_shared s t a b k capped := by
  obtain ⟨hA, hA', hB⟩ :=
    And.intro (solved F.first) (And.intro (solved F.first.swap) (solved F.second))
  --> hA : IsSolved a A;  hA' : IsSolved a (Prod.swap A);  hB : IsSolved b B
  have sup {a s A} (hs : s < 2) (h : InShell a A) (z) :
      ‖kick s A z - 1‖ ≤ grid_beyond (grid_kick a s 1) 0 :=
    (pow_one _).ge.trans ((H.kick_le hs h two_pos z).trans (by simp [H.between_le]))
  -- One `size` bounds both the trace of the shared pairs, and the logarithm of their determinant.
  obtain ⟨L, e, le, far⟩ :=
    exists_log_seaDet_mul (hA.gentle s hs) (dipoleKick_swap .. ▸ hA'.gentle s hs)
      (hB.gentle t ht) hA.gentle_lt hA.gentle_lt (sup hs F.first) (sup ht F.second)
  --> L : ℂ
  --> e : (seaDet 1 fun z => kick s A z * kick t B z) = seaDet 1 (kick s A) * seaDet 1 (kick t B) * Complex.exp L
  --> le : ‖L‖ ≤ ‖trace (star (amplitude 1 fun z => (starRingEnd ℂ) (kick s A z)) * amplitude 1 (kick t B))‖ + hsNorm (star (amplitude 1 fun z => (starRingEnd ℂ) (kick s A z)) * amplitude 1 (kick t B)) ^ 2 / (2 * (1 - grid_gentle * grid_gentle))
  have room := sub_pos.2 (pow_lt_one₀ (hA.gentle s hs).nonneg hA.gentle_lt two_ne_zero)
  --> room : 0 < 1 - grid_gentle ^ 2
  rw [← sq] at le far
  --> le : ‖L‖ ≤ … + … / (2 * (1 - grid_gentle ^ 2))
  set M := star (amplitude 1 fun z => conj (kick s A z)) * amplitude 1 (kick t B) with pairs
  set size := ‖trace M‖ + hsNorm M ^ 2 / (2 * (1 - grid_gentle ^ 2)) with eq
  suffices key : exp size - 1 ≤ θ * grid_shared s t a b k capped by
    --> key : rexp size - 1 ≤ θ * grid_shared s t a b k capped
    refine key.trans' (max_le ?_ (le_trans (le_add_of_nonneg_right (by positivity))
      (le_sub_iff_add_le.2 (add_one_le_exp size))))
    --> ⊢ ‖pairSeries (kick s A) (kick t B)‖ ≤ rexp size - 1
    grw [← le, pairSeries, e, mul_div_cancel_left₀ _ (hA.det_ne hB hs ht)]
    --> ⊢ ‖Complex.exp L - 1‖ ≤ rexp ‖L‖ - 1
    simpa using Complex.norm_exp_sub_sum_le_exp_norm_sub_sum L 1
  -- The exponential is convex, so it is enough to bound its argument.
  refine (fun (x) (h : size ≤ θ * x) => (?_ : _ ≤ θ * (exp x - 1))) _ ?_
  --> x : ℝ;  h : size ≤ θ * x  ⊢ rexp size - 1 ≤ θ * (rexp x - 1)
  · have := convexOn_exp.2 (x := x) (y := 0) trivial trivial F.pos.le
      (sub_nonneg.2 F.le_one) (by ring)
    --> this : rexp (θ • x + (1 - θ) • 0) ≤ θ • rexp x + (1 - θ) • rexp 0
    grw [h]; simp at this; /-> this : rexp (θ * x) ≤ θ * rexp x + (1 - θ)  ⊢ rexp (θ * x) - 1 ≤ θ * (rexp x - 1) -/ linarith
  have := grid_beyond_pos (grid_kick a s 1) 0
  --> this : 0 < grid_beyond (grid_kick a s 1) 0  ⊢ (long)
  have := grid_beyond_pos (grid_kick b t 1) 0
  --> this : 0 < grid_beyond (grid_kick b t 1) 0  ⊢ (long)
  grw [F.seen_seen_le H hs ht two_pos two_pos,
    F.seen_le H hs two_pos ((H.kicks b F.second.1 t ht 0 two_pos).1.2.trans (by omega))
      (fun _ => norm_nonneg _)
      fun z => (pow_one _).ge.trans (H.kick_le_about ht F.second two_pos z), ← grid_inverse] at far
  split_ifs with h
  --> h : capped = 0  ⊢ (long)
  · linear_combination far
  --> h : ¬capped = 0  ⊢ (long)
  obtain rfl := cap h
  --> F : AreFar a b k 1 A B;  cap : capped ≠ 0 → 1 = 1  ⊢ (long)
  refine (one_mul _).ge.trans' (le_min (by linear_combination far) ?_)
  -- The cap follows from the Hilbert-Schmidt norms of the two amplitudes.
  --> ⊢ size ≤ grid_excited a s * grid_excited b t * (1 + grid_gentle ^ 2 / (2 * (1 - grid_gentle ^ 2)))
  have square := mul_le_mul_of_nonneg ((hA'.hsLe hs).star.mul_right (hB.gentle t ht).norm_le).le
    ((hB.hsLe ht).mul_left ((norm_star _).trans_le (hA'.gentle s hs).norm_le)).le (hsNorm_nonneg _)
    (mul_nonneg (hA.gentle s hs).nonneg (hB.hsLe ht).nonneg)
  --> square : hsNorm (star (amplitude 1 (kick s (Prod.swap A))) * amplitude 1 (kick t B)) * hsNorm (star (amplitude 1 (kick s (Prod.swap A))) * amplitude 1 (kick t B)) ≤ grid_excited a s * grid_gentle * (grid_gentle * grid_excited b t)
  grw [eq, pairs, ← dipoleKick_swap, sq, square, ← hsInner,
    norm_hsInner_le_of_le (hA'.hsLe hs) (hB.hsLe ht)]
  --> ⊢ grid_excited a s * grid_excited b t + grid_excited a s * grid_gentle * (grid_gentle * grid_excited b t) / (2 * (1 - grid_gentle ^ 2)) ≤ …
  exact le_of_eq (by ring)

/-- The remainder for one pair of spins. -/
theorem norm_spinRemainder_le {τ : ℕ} (hτ : τ < 2) :
    ‖spinRemainder τ A B‖ ≤ θ * grid_far_spin τ a b k capped := by
  obtain ⟨hA, hB⟩ := And.intro (solved F.first) (solved F.second)
  --> hA : IsSolved a A;  hB : IsSolved b B
  have mul := @norm_mul_le_of_le ℂ _
  --> mul : ∀ {a₁ a₂ : ℂ} {r₁ r₂ : ℝ}, ‖a₁‖ ≤ r₁ → ‖a₂‖ ≤ r₂ → ‖a₁ * a₂‖ ≤ r₁ * r₂
  have add := @norm_add_le_of_le ℂ _
  -- In each sea we bound the shared pairs, their product with a single one, and the joint
  -- determinant.
  --> add : ∀ {a₁ a₂ : ℂ} {r₁ r₂ : ℝ}, ‖a₁‖ ≤ r₁ → ‖a₂‖ ≤ r₂ → ‖a₁ + a₂‖ ≤ r₁ + r₂
  have sea (s t) (hs : s < 2) (ht : t < 2) :=
    (max_le_iff.1 (F.shared_le H solved cap hs ht)).elim fun p K =>
      And.intro p <| And.intro (mul p (F.norm_le K)) <|
        le_min (((hA.gentle s hs).mul (hB.gentle t ht).1.1).norm_seaDet_le_one (kF := 1)) <|
        (congrArg norm (hA.seaDet_mul hB hs ht)).trans_le <|
        mul (add (F.norm_le p) norm_one.le) (mul (hA.det s hs).2 (hB.det t ht).2)
  --> sea : ∀ (s t : ℕ), s < 2 → t < 2 → ‖pairSeries (kick s A) (kick t B)‖ ≤ θ * grid_shared s t a b k capped ∧ ‖pairSeries (kick s A) (kick t B) * sharedPair (kick s A) (kick t B)‖ ≤ θ * grid_shared s t a b k capped * grid_shared s t a b k capped ∧ ‖seaDet 1 fun x => kick s A x * kick t B x‖ ≤ min 1 ((grid_shared s t a b k capped + 1) * (grid_det a s 1 * grid_det b t 1))
  obtain ⟨p, pK, first⟩ := sea (1 - τ) 1 (by omega) one_lt_two
  --> p : ‖pairSeries (kick (1 - τ) A) (kick 1 B)‖ ≤ θ * grid_shared (1 - τ) 1 a b k capped
  --> pK : ‖pairSeries (kick (1 - τ) A) (kick 1 B) * sharedPair (kick (1 - τ) A) (kick 1 B)‖ ≤ θ * grid_shared (1 - τ) 1 a b k capped * grid_shared (1 - τ) 1 a b k capped
  --> first : ‖seaDet 1 fun x => kick (1 - τ) A x * kick 1 B x‖ ≤ min 1 ((grid_shared (1 - τ) 1 a b k capped + 1) * (grid_det a (1 - τ) 1 * grid_det b 1 1))
  obtain ⟨q, qK, second⟩ := sea τ 0 hτ two_pos
  -- Each dipole shifts the other's entry, and the two electrons have a phase between them.
  --> q : ‖pairSeries (kick τ A) (kick 0 B)‖ ≤ θ * grid_shared τ 0 a b k capped
  --> qK : ‖pairSeries (kick τ A) (kick 0 B) * sharedPair (kick τ A) (kick 0 B)‖ ≤ θ * grid_shared τ 0 a b k capped * grid_shared τ 0 a b k capped
  --> second : ‖seaDet 1 fun x => kick τ A x * kick 0 B x‖ ≤ min 1 ((grid_shared τ 0 a b k capped + 1) * (grid_det a τ 1 * grid_det b 0 1))
  obtain ⟨l, shift, rest, exchange⟩ := F.exists_shift H solved hτ
  --> l : ℂ;  shift : ‖l‖ ≤ θ * grid_sees 1 τ a b k
  --> rest : ‖(fun A_1 => seaMoment 1 (fun z => kick 0 A z * kick τ B z) ![A_1.1] ![A_1.2] / ↑ν) A - (seaDet 1 fun z => kick 0 A z * kick τ B z) * (ownEntry dataPhase A - l)‖ ≤ θ * grid_sees 2 τ a b k
  --> exchange : ‖seaMoment 1 (fun z => kick 0 A z * kick τ B z) ![A.1, B.1] ![A.2, B.2] / ↑ν ^ 2 - (fun A_1 => seaMoment 1 (fun z => kick 0 A z * kick τ B z) ![A_1.1] ![A_1.2] / ↑ν) B * (ownEntry dataPhase A - l)‖ ≤ θ * grid_join (grid_sees 2 τ a b k) (grid_hole a k)
  obtain ⟨l', shift', rest', -⟩ := F.symm.exists_shift H solved hτ
  --> l' : ℂ;  shift' : ‖l'‖ ≤ θ * grid_sees 1 τ b a k
  --> rest' : ‖(fun A_1 => seaMoment 1 (fun z => kick 0 B z * kick τ A z) ![A_1.1] ![A_1.2] / ↑ν) B - (seaDet 1 fun z => kick 0 B z * kick τ A z) * (ownEntry dataPhase B - l')‖ ≤ θ * grid_sees 2 τ b a k
  simp only [mul_comm (kick 0 B _)] at rest'
  --> rest' : ‖seaMoment 1 (fun z => kick τ A z * kick 0 B z) ![B.1] ![B.2] / ↑ν - (seaDet 1 fun z => kick τ A z * kick 0 B z) * (ownEntry dataPhase B - l')‖ ≤ θ * grid_sees 2 τ b a k
  have own {a b A B y} (F : AreFar a b k θ A B) (hy : IsEnd B y) :=
    (pow_one _).ge.trans ((H.kick_le_about hτ F.first two_pos y).trans (F.symm.about_le hy _))
  --> own : ∀ {a b : ℕ} {A B : Dipole} {y : Space}, AreFar a b k θ A B → IsEnd B y → ‖kick τ A y - 1‖ ≤ θ * (2 * grid_beyond (grid_kick a τ (0 + 1)) k)
  have phase := ((isPhase_dataPhase τ).central.norm_phase_le A B).trans
    (add_le_add (own F .fst) (own F.symm .snd))
  -- The two cases differ only in the term `z`.
  --> phase : ‖cis (dataPhase τ (B.1 - A.1) - dataPhase τ (B.2 - A.2)) - 1‖ ≤ θ * (2 * grid_beyond (grid_kick a τ (0 + 1)) k) + θ * (2 * grid_beyond (grid_kick b τ (0 + 1)) k)
  have moment := norm_sub_le_of_le (add (mul second hB.entry) (F.norm_le rest'))
    (mul second (F.norm_le shift'))
  have key {z Z} (h : ‖z‖ ≤ Z) :=
    add (add (mul (mul (mul first hA.entry) (mul second hB.entry)) phase)
        (mul (norm_cis (dataPhase τ (B.1 - A.1) - dataPhase τ (B.2 - A.2))).le
          (add h (mul first (norm_sub_le_of_le
            (mul hA.entry (norm_sub_le_of_le rest' (mul second shift'))) (mul shift moment))))))
      (mul (mul hA.coherence_le hB.coherence_le) (add (add (mul p (F.norm_le q)) pK) qK))
  interval_cases τ
  on_goal 2 => refine (congrArg norm ?_).trans_le ((key (mul rest moment)).trans_eq ?_)
  --> hτ : 0 < 2;  p : ‖pairSeries (kick (1 - 0) A) (kick 1 B)‖ ≤ θ * grid_shared (1 - 0) 1 a b k capped
  --> pK : ‖pairSeries (kick (1 - 0) A) (kick 1 B) * sharedPair (kick (1 - 0) A) (kick 1 B)‖ ≤ θ * grid_shared (1 - 0) 1 a b k capped * grid_shared (1 - 0) 1 a b k capped
  --> first : ‖seaDet 1 fun x => kick (1 - 0) A x * kick 1 B x‖ ≤ min 1 ((grid_shared (1 - 0) 1 a b k capped + 1) * (grid_det a (1 - 0) 1 * grid_det b 1 1))
  --> q : ‖pairSeries (kick 0 A) (kick 0 B)‖ ≤ θ * grid_shared 0 0 a b k capped
  --> qK : ‖pairSeries (kick 0 A) (kick 0 B) * sharedPair (kick 0 A) (kick 0 B)‖ ≤ θ * grid_shared 0 0 a b k capped * grid_shared 0 0 a b k capped
  --> second : ‖seaDet 1 fun x => kick 0 A x * kick 0 B x‖ ≤ min 1 ((grid_shared 0 0 a b k capped + 1) * (grid_det a 0 1 * grid_det b 0 1))
  --> shift : ‖l‖ ≤ θ * grid_sees 1 0 a b k
  --> rest : ‖(fun A_1 => seaMoment 1 (fun z => kick 0 A z * kick 0 B z) ![A_1.1] ![A_1.2] / ↑ν) A - (seaDet 1 fun z => kick 0 A z * kick 0 B z) * (ownEntry dataPhase A - l)‖ ≤ θ * grid_sees 2 0 a b k
  --> exchange : ‖seaMoment 1 (fun z => kick 0 A z * kick 0 B z) ![A.1, B.1] ![A.2, B.2] / ↑ν ^ 2 - (fun A_1 => seaMoment 1 (fun z => kick 0 A z * kick 0 B z) ![A_1.1] ![A_1.2] / ↑ν) B * (ownEntry dataPhase A - l)‖ ≤ θ * grid_join (grid_sees 2 0 a b k) (grid_hole a k)
  --> shift' : ‖l'‖ ≤ θ * grid_sees 1 0 b a k
  --> rest' : ‖seaMoment 1 (fun z => kick 0 A z * kick 0 B z) ![B.1] ![B.2] / ↑ν - (seaDet 1 fun z => kick 0 A z * kick 0 B z) * (ownEntry dataPhase B - l')‖ ≤ θ * grid_sees 2 0 b a k
  --> own : ∀ {a b : ℕ} {A B : Dipole} {y : Space}, AreFar a b k θ A B → IsEnd B y → ‖kick 0 A y - 1‖ ≤ θ * (2 * grid_beyond (grid_kick a 0 (0 + 1)) k)
  --> phase : ‖cis (dataPhase 0 (B.1 - A.1) - dataPhase 0 (B.2 - A.2)) - 1‖ ≤ θ * (2 * grid_beyond (grid_kick a 0 (0 + 1)) k) + θ * (2 * grid_beyond (grid_kick b 0 (0 + 1)) k)
  --> ⊢ ‖spinRemainder 0 A B‖ ≤ θ * grid_far_spin 0 a b k capped
  on_goal 1 => refine (congrArg norm ?_).trans_le ((key (mul first exchange)).trans_eq ?_)
  all_goals
    simp only [spinRemainder, spinResidual, grid_far_spin, one_ne_zero, ↓reduceIte, Nat.reduceSub]
    ring

/-- **The remainder of two distant dipoles** is at most the checker's bound, times the factor by
which the tapers have fallen. -/
theorem norm_remainder_le : ‖remainder dataPhase A B‖ ≤ θ * grid_far a b k capped := by
  rw [(solved F.first).remainder_eq (solved F.second), grid_far, mul_add]
  --> ⊢ ‖spinRemainder 0 A B + spinRemainder 1 A B‖ ≤ θ * grid_far_spin 0 a b k capped + θ * grid_far_spin 1 a b k capped
  apply norm_add_le_of_le <;> exact F.norm_spinRemainder_le H solved cap (by omega)

end AreFar

end Jellium.Sharp.Grid

end

end Jellium.Upper.Sharp.Quadrature.Far

section Jellium.Upper.Sharp.Quadrature.Whole

/-!
# Intervals with whole numbers as their ends

The checker bounds the geometry of very many boxes, so it does interval arithmetic with natural
numbers. The statement `Between x₀ x₁ x` puts `x` into such an interval. So `x` can't be negative,
and we keep all signs apart, as powers of `-1`. This file shows that each function of `Rounding.py`
rounds in the right direction.
-/

open Real Numerics

namespace Jellium.Sharp.Grid

variable {x y z : ℝ} {m n x₀ x₁ y₀ y₁ z₀ z₁ : ℕ}

/-- Bisection rounds down, and stops at the ends of its range. -/
theorem grid_floor_mem (x : ℝ) :
    grid_floor x ≤ max 0 x ∧ min (x - 0.001) (2 ^ 28) ≤ grid_floor x + 1 := by
  have key (y : ℝ) (n s : ℕ) : sea_digits n (2 ^ n / 2) s y ≤ max ↑s y ∧
      min y (s + 2 ^ n) ≤ sea_digits n (2 ^ n / 2) s y + 1 := by
    induction n generalizing s with
    --> ⊢ ↑(sea_digits 0 (2 ^ 0 / 2) s y) ≤ max (↑s) y ∧ min y (↑s + 2 ^ 0) ≤ ↑(sea_digits 0 (2 ^ 0 / 2) s y) + 1
    | zero => simp [sea_digits]
    | succ n ih =>
      --> ih : ∀ (s : ℕ), ↑(sea_digits n (2 ^ n / 2) s y) ≤ max (↑s) y ∧ min y (↑s + 2 ^ n) ≤ ↑(sea_digits n (2 ^ n / 2) s y) + 1
      --> ⊢ ↑(sea_digits (n + 1) (2 ^ (n + 1) / 2) s y) ≤ max (↑s) y ∧ min y (↑s + 2 ^ (n + 1)) ≤ ↑(sea_digits (n + 1) (2 ^ (n + 1) / 2) s y) + 1
      rw [sea_digits, ite_eq_right n.succ_ne_zero, pow_succ, Nat.mul_div_cancel _ two_pos,
        n.add_sub_cancel]
      --> ⊢ ↑(sea_digits n (2 ^ n / 2) (if ↑(s + 2 ^ n) < y then s + 2 ^ n else s) y) ≤ max (↑s) y ∧ min y (↑s + 2 ^ (n + 1)) ≤ ↑(sea_digits n (2 ^ n / 2) (if ↑(s + 2 ^ n) < y then s + 2 ^ n else s) y) + 1
      split <;> [have := ih (s + 2 ^ n); have := ih s] <;> clear ih <;> push_cast at * <;> grind
  have := key (x - 0.000314) 28 0
  --> this : ↑(sea_digits 28 (2 ^ 28 / 2) 0 (x - 314e-6)) ≤ max (↑0) (x - 314e-6) ∧ min (x - 314e-6) (↑0 + 2 ^ 28) ≤ ↑(sea_digits 28 (2 ^ 28 / 2) 0 (x - 314e-6)) + 1
  rw [← grid_floor, Nat.cast_zero] at this
  --> this : ↑(grid_floor x) ≤ max 0 (x - 314e-6) ∧ min (x - 314e-6) (0 + 2 ^ 28) ≤ ↑(grid_floor x) + 1
  clear key; grind

theorem grid_floor_le (h : x ≤ y) (hy : 0 ≤ y := by positivity) : grid_floor x ≤ y :=
  (grid_floor_mem x).1.trans (max_le hy h)

theorem cast_sub_eq_max (m n : ℕ) : ↑(m - n) = max (m - n : ℝ) 0 := by
  cases le_total m n <;> simp [*]

theorem le_grid_ceiling (m n : ℕ) : (m / n : ℝ) ≤ grid_ceiling m n := by
  obtain rfl | pos := n.eq_zero_or_pos
  · simp
  exact (div_le_iff₀' (by positivity)).2 (mod_cast le_smul_ceilDiv (b := m) pos)

/-- If `x / y` is at most 1, and at most `m / n`, then it is at most `grid_ratio m n / 256`. -/
theorem le_grid_ratio (le : x ≤ y) (top : x ≤ m * z) (bottom : n * z ≤ y) (hz : 0 ≤ z) :
    x ≤ grid_ratio m n / 256 * y := by
  unfold grid_ratio
  --> ⊢ x ≤ ↑(if n ≤ m then 256 else grid_ceiling (256 * m) n) / 256 * y
  split; /-> h✝ : n ≤ m  ⊢ x ≤ ↑256 / 256 * y -/ · simpa
  --> h✝ : ¬n ≤ m  ⊢ x ≤ ↑(grid_ceiling (256 * m) n) / 256 * y
  have : 0 < n := by omega
  grw [top, ← bottom, ← le_grid_ceiling]
  --> ⊢ ↑m * z ≤ ↑(256 * m) / ↑n / 256 * (↑n * z)
  exact le_of_eq (by push_cast; /-> ⊢ ↑m * z = 256 * ↑m / ↑n / 256 * (↑n * z) -/ field)

theorem grid_root_le (le : n ≤ x ^ 2) (hx : 0 ≤ x := by positivity) : grid_root n ≤ x := by
  have root (n : ℕ) : (grid_small_root n : ℝ) ^ 2 ≤ 256 * n := by
    grw [grid_small_root, grid_floor_le le_rfl, sq_sqrt (Nat.cast_nonneg _)]; /-> ⊢ ↑(256 * n) ≤ 256 * ↑n -/ simp
  refine le_of_sq_le_sq ?_ hx
  --> ⊢ ↑(grid_root n) ^ 2 ≤ x ^ 2
  rw [grid_root]
  --> ⊢ ↑(if n < 16777216 then grid_small_root (n / 256) else 8 * grid_small_root (min (n / 16384) 65535)) ^ 2 ≤ x ^ 2
  split <;> [grw [root]; grw [Nat.cast_mul, mul_pow, root, min_le_left]] <;>
    grw [Nat.cast_div_le] <;> push_cast <;> linarith

/-- One step of Heron's method overshoots, from any guess. -/
theorem le_grid_upper_root (le : x ^ 2 ≤ n) : x ≤ grid_upper_root n := by
  unfold grid_upper_root
  --> ⊢ x ≤ ↑(have guess := (if n < 1073741824 then grid_root n else 32 * grid_root (n / 1024)) + 8; grid_ceiling (guess ^ 2 + n) (2 * guess))
  extract_lets guess
  --> guess : ℕ  ⊢ x ≤ ↑(grid_ceiling (guess ^ 2 + n) (2 * guess))
  grw [← le_grid_ceiling, le_div_iff₀ (by positivity)]
  --> ⊢ x * ↑(2 * guess) ≤ ↑(guess ^ 2 + n)
  push_cast
  --> ⊢ x * (2 * ↑guess) ≤ ↑guess ^ 2 + ↑n
  linarith [sq_nonneg (guess - x)]

/-- `x` lies between two whole numbers. -/
def Between (x₀ x₁ : ℕ) (x : ℝ) : Prop := x₀ ≤ x ∧ x ≤ x₁

namespace Between

theorem self (n : ℕ) : Between n n n := ⟨le_rfl, le_rfl⟩

theorem of_abs_le (h : |x - n| ≤ 1) (hx : 0 ≤ x := by positivity) : Between (n - 1) (n + 1) x := by
  push_cast [Between, cast_sub_eq_max]; /-> ⊢ max (↑n - 1) 0 ≤ x ∧ x ≤ ↑n + 1 -/ grind

variable (hx : Between x₀ x₁ x) (hy : Between y₀ y₁ y)
include hx

theorem nonneg : 0 ≤ x := x₀.cast_nonneg.trans hx.1

theorem congr (e : x = y := by push_cast; ring) : Between x₀ x₁ y := e ▸ hx

theorem div (n : ℕ) : Between (x₀ / n) (grid_ceiling x₁ n) (x / n) :=
  ⟨by grw [Nat.cast_div_le, hx.1], by grw [hx.2, le_grid_ceiling]⟩

include hy

theorem mul : Between (x₀ * y₀) (x₁ * y₁) (x * y) := by
  have := hx.nonneg; have := hy.nonneg
  --> this✝ : 0 ≤ x;  this : 0 ≤ y
  exact ⟨by grw [Nat.cast_mul, hx.1, hy.1], by grw [Nat.cast_mul, hx.2, hy.2]⟩

/-- An interval for the hypotenuse of a right triangle. -/
theorem hypot (e : z ^ 2 = x ^ 2 + y ^ 2) (hz : 0 ≤ z := by positivity) :
    Between (grid_root (x₀ ^ 2 + y₀ ^ 2)) (grid_upper_root (x₁ ^ 2 + y₁ ^ 2)) z := by
  have := hx.nonneg; have := hy.nonneg
  --> this✝ : 0 ≤ x;  this : 0 ≤ y
  exact ⟨grid_root_le (by push_cast; /-> ⊢ ↑x₀ ^ 2 + ↑y₀ ^ 2 ≤ z ^ 2 -/ grw [e, hx.1, hy.1]),
    le_grid_upper_root (by push_cast; /-> ⊢ z ^ 2 ≤ ↑x₁ ^ 2 + ↑y₁ ^ 2 -/ grw [e, hx.2, hy.2])⟩

/-- An interval for the modulus of a sum with any signs. -/
theorem apart (hz : Between z₀ z₁ z) (u v : ℕ) (lt : u < 2 ∧ v < 2 := by omega) :
    Between (grid_apart u v x₀ x₁ y₀ y₁ z₀ z₁) (grid_apart u v x₁ x₀ y₁ y₀ z₁ z₀)
      |x + (-1) ^ u * y - (-1) ^ v * z| := by
  have key {p q p₀ p₁ q₀ q₁} (hp : Between p₀ p₁ p) (hq : Between q₀ q₁ q) :
      Between (max (p₀ - q₁) (q₀ - p₁)) (max (p₁ - q₀) (q₁ - p₀)) |p - q| := by
    simp only [Between, Nat.cast_max, cast_sub_eq_max] at hp hq ⊢; clear * - hp hq; /-> hp : ↑p₀ ≤ p ∧ p ≤ ↑p₁;  hq : ↑q₀ ≤ q ∧ q ≤ ↑q₁  ⊢ max (max (↑p₀ - ↑q₁) 0) (max (↑q₀ - ↑p₁) 0) ≤ |p - q| ∧ |p - q| ≤ max (max (↑p₁ - ↑q₀) 0) (max (↑q₁ - ↑p₀) 0) -/ grind
  have sign {u : ℕ} (h : u < 2) : (-1 : ℝ) ^ u = ↑(1 - u) - u := by interval_cases u <;> simp
  rw [show x + (-1) ^ u * y - (-1) ^ v * z = x + ↑(1 - u) * y + v * z - (u * y + ↑(1 - v) * z) by
    rw [sign lt.1, sign lt.2]; /-> ⊢ x + (↑(1 - u) - ↑u) * y - (↑(1 - v) - ↑v) * z = x + ↑(1 - u) * y + ↑v * z - (↑u * y + ↑(1 - v) * z) -/ ring]
  --> ⊢ Between (grid_apart u v x₀ x₁ y₀ y₁ z₀ z₁) (grid_apart u v x₁ x₀ y₁ y₀ z₁ z₀) |x + ↑(1 - u) * y + ↑v * z - (↑u * y + ↑(1 - v) * z)|
  obtain ⟨⟨_, _⟩, ⟨_, _⟩, _, _⟩ := And.intro hx (And.intro hy hz)
  --> left✝² : ↑x₀ ≤ x;  right✝² : x ≤ ↑x₁;  left✝¹ : ↑y₀ ≤ y;  right✝¹ : y ≤ ↑y₁;  left✝ : ↑z₀ ≤ z
  --> right✝ : z ≤ ↑z₁
  apply key <;> constructor <;> push_cast <;> gcongr

end Between

end Jellium.Sharp.Grid

end Jellium.Upper.Sharp.Quadrature.Whole

section Jellium.Upper.Sharp.Quadrature.Size

/-!
# The size of the integrand, if one dipole makes a complex rigid motion

The remainder is bounded in terms of the real parts of the four gaps between the ends. So is the
middle range of the repulsion of the tips, which the table of the energy leaves out.

The first dipole `A` is a *rod*: its ends are complex, but its complex length is that of shell `a`.
Its *height* `c` is the number of a bound on their imaginary parts. The second dipole `B` is real,
and belongs to shell `b`. A *frame* is a complex rigid motion of both. A *link* encodes the real gap
of two ends, and its angles with their imaginary parts (`Strip/Overlaps.lean`). Whole numbers for
lengths count 256ths.

## Main statements

* `Continuation`: what the rules need to know about the remainder, as `nonempty_continuation`
  proves.
* `Continuation.norm_le`: its size in a simple frame.
* `CaseChecks.norm_middleRanges_le`: the size of the middle range.
-/

open MeasureTheory Real Numerics Jellium.Math Jellium.Kick Jellium.Growth Jellium.Dipoles
open scoped Shortcuts ComplexConjugate RealInnerProductSpace

noncomputable section

namespace Jellium.Sharp.Grid

/-- A complex dipole of shell `a`, whose ends are at the height `c`. -/
structure IsRod (a c : ℕ) (A : ComplexEnds) : Prop where
  shell : a < shell_count
  length : (A.1 - A.2).dot (A.1 - A.2) = shell_length a ^ 2
  fst : AtHeight c A.1
  snd : AtHeight c A.2

/-- Lower bounds on the real parts of the four gaps. -/
@[mk_iff]
structure Apart (A : ComplexEnds) (B : Dipole) (xx yy xy yx : ℝ) : Prop where
  kets : xx ≤ ‖A.1.re - B.1‖
  bras : yy ≤ ‖A.2.re - B.2‖
  ket_bra : xy ≤ ‖A.1.re - B.2‖
  bra_ket : yx ≤ ‖A.2.re - B.1‖

/-- Conjugation keeps the real parts. -/
protected theorem Apart.star {A : ComplexEnds} {B : Dipole} {xx yy xy yx : ℝ}
    (h : Apart A B xx yy xy yx) : Apart (star A) B xx yy xy yx :=
  ⟨h.kets, h.bras, h.ket_bra, h.bra_ket⟩

/-- The assertions of `Cases.py`. -/
structure CaseChecks : Prop where
  sizes : StripChecks
  lengths : ∀ a < shell_count, 256 * shell_length a ≤ (grid_length a + 2 : ℕ)
  core_pos : 0 < shell_core
  core_le : shell_core ≤ move_blur

/-- The gap of two ends, and its angles with their imaginary parts, justify the link `n`. -/
def Bonded (n : ℕ) (p q : ComplexPoint) : Prop :=
  ∃ square slant : ℕ, n = strip_link square slant ∧
    square / 16 ≤ ‖(p - q).re‖ ^ 2 ∧ Slants p (p - q) (slant / 16) ∧ Slants q (p - q) (slant / 16)

/-- In some frame, the ends of `A` have the height `own`, and those of `B` the heights `first` and
`second`. The dipoles have the links `d` and `e`, and the other four links join an end of `A` to one
of `B`. -/
def Framed (A : ComplexEnds) (B : Dipole) (own first second d e xx yy xy yx : ℕ) : Prop :=
  ∃ g, IsRigid g ∧
    letI x := g A.1; letI y := g A.2; letI x' := g (ofSpace B.1); letI y' := g (ofSpace B.2)
    (AtHeight own x ∧ AtHeight own y ∧ AtHeight first x' ∧ AtHeight second y') ∧ Bonded d x y ∧
    Bonded e x' y' ∧ Bonded xx x x' ∧ Bonded yy y y' ∧ Bonded xy x y' ∧ Bonded yx y x'

/-- The pair phases `s` between the two dipoles multiply the size by the exponential of this. -/
def contact (s : ℕ) (B : Dipole) (A : ComplexEnds) : ℝ :=
  (complexPhase s (ofSpace B.2 - A.2)).im - (complexPhase s (ofSpace B.1 - A.1)).im

/-- For each pair of shells, `Γ` extends to complex ends of its first dipole, with a known size. -/
structure Continuation (Γ : Dipole → Dipole → ℂ) where
  /-- The extension for two shells, by the real second dipole and the complex first one. -/
  value : ℕ → ℕ → Dipole → ComplexEnds → ℂ
  entire (a b B) : Differentiable ℂ (value a b B)
  continuous (a b) : Continuous fun p : Dipole × ComplexEnds => value a b p.1 p.2
  eq {a b A B} : InShell a A → InShell b B → value a b B (ofDipole A) = Γ A B
  /-- Reversing both dipoles and conjugating their ends keeps the modulus. -/
  swap (a b B A) : ‖value a b B.swap (star A).swap‖ = ‖value a b B A‖
  /-- In any frame, the modulus is at most the checker's terms for the two relative spins, each with
  its pair phase, plus the term for what we subtract. -/
  le {a b c A B x y own first second d e lxx lyy lxy lyx} {xy yx : ℕ} : IsRod a c A → InShell b B →
    Apart A B x y (xy / 256) (yx / 256) → Framed A B own first second d e lxx lyy lxy lyx →
    letI T (s) := grid_term s c a b xy yx own first second d e lxx lyy lxy lyx
    ‖value a b B A‖ ≤ ∑ s ∈ .range 2, T s * exp (contact s B A) + T 2
  /-- Real dipoles have a second bound, which falls with their least gap. -/
  far {a b A B x} : InShell a A → InShell b B → Apart (ofDipole A) B x x x x →
    ‖Γ A B‖ ≤ grid_far a b (grid_floor (x / grid_taper_step)) 1

attribute [fun_prop] Continuation.continuous

variable {Γ : Dipole → Dipole → ℂ} {a b c k : ℕ} {ℓ x y : ℝ} {A : ComplexEnds} {B : Dipole}
  {p q : ComplexPoint}

/-! ### The remainder in any frame -/

theorem grid_level_eq (c : ℕ) : grid_level c = 256 * strip_height c := by
  push_cast [grid_level, strip_height, strip_chart_height]; /-> ⊢ 4 * ↑(strip_chart_rows (3 * c)) = 256 * (↑(strip_chart_rows (3 * c)) / 64) -/ ring

theorem atHeight_above (h : AtHeight c p) (le : 256 * ‖p.im‖ ≤ k) :
    AtHeight (grid_above c k) p := by
  fun_induction grid_above c k with
  --> h✝ : x✝ = 0 ∨ grid_level (x✝ - 1) < k;  h : AtHeight x✝ p  ⊢ AtHeight x✝ p
  | case1 => exact h
  | case2 c low ih =>
    --> low : ¬(c = 0 ∨ grid_level (c - 1) < k);  ih : AtHeight (c - 1) p → AtHeight (grid_above (c - 1) k) p
    --> ⊢ AtHeight (grid_above (c - 1) k) p
    grw [show k ≤ grid_level (c - 1) by omega, grid_level_eq] at le
    --> le : 256 * ‖p.im‖ ≤ 256 * strip_height (c - 1)
    exact ih ⟨(c.sub_le 1).trans_lt h.1, by linarith⟩

theorem atHeight_half (lt : c < strip_heights) (le : ‖p.im‖ ≤ strip_height c / 2) :
    AtHeight (grid_above c (grid_level c / 2)) p :=
  atHeight_above ⟨lt, by linarith [norm_nonneg p.im]⟩ <| by
    --> ⊢ 256 * ‖p.im‖ ≤ ↑(grid_level c / 2)
    rw [Nat.cast_div_charZero (by rw [grid_level]; omega), grid_level_eq]; push_cast; /-> ⊢ 256 * ‖p.im‖ ≤ 256 * strip_height c / 2 -/ linarith

theorem words_le {v : Space} (h : x ≤ ‖v‖) : grid_floor (256 * x) / 256 ≤ ‖v‖ := by
  grw [grid_floor_le (y := 256 * ‖v‖) (by gcongr)]; /-> ⊢ 256 * ‖v‖ / 256 ≤ ‖v‖ -/ simp

theorem bonded_of_le {slant : ℕ} (le : k / 256 ≤ ‖(p - q).re‖) (hx : 16 * x ^ 2 ≤ slant)
    (h : ∀ y, y = p.im ∨ y = q.im → |⟪(p - q).re, y⟫| ≤ x * (‖(p - q).re‖ * ‖y‖)) :
    Bonded (strip_link (k ^ 2 / 4096) slant) p q := by
  refine ⟨_, _, rfl, by grw [Nat.cast_div_le, ← le]; push_cast; linarith, ?_, ?_⟩ <;>
    grw [Slants, real_inner_comm, ← sq_abs, h _ (by simp), ← hx] <;> linarith

/-- The checker's link, from a gap and its lean. -/
theorem Leans.bonded {gap lean : ℕ} (h : Leans x p q) (hx : 256 * x ≤ lean)
    (le : gap / 256 ≤ ‖(p - q).re‖) : Bonded (grid_bond gap lean) p q :=
  bonded_of_le (x := grid_ratio lean gap / 256) le (by grw [← le_grid_ceiling]; push_cast; /-> ⊢ 16 * (↑(grid_ratio lean gap) / 256) ^ 2 ≤ ↑(grid_ratio lean gap) ^ 2 / 4096 -/ linarith)
    fun y hy => le_grid_ratio (z := ‖y‖ / 256) (abs_real_inner_le_norm _ y)
      (by grw [h y hy, ← hx]; linarith) (by grw [← le]; linarith) (by positivity)

theorem Framed.exists_layout {own first second d e xx yy xy yx : ℕ} (H : StripChecks)
    (h : Framed A B own first second d e xx yy xy yx) :
    ∃ g, IsRigid g ∧
      Layout own own first second d e xx yy xy yx (A.map g g) ((ofDipole B).map g g) := by
  obtain ⟨g, rigid, ⟨x, y, u, v⟩, d, e, xx, yy, xy, yx⟩ := h
  --> g : ComplexPoint → ComplexPoint;  rigid : IsRigid g;  x : AtHeight own (g A.1)
  --> y : AtHeight own (g A.2);  u : AtHeight first (g (ofSpace B.1))
  --> v : AtHeight second (g (ofSpace B.2));  d : Bonded d✝ (g A.1) (g A.2)
  --> e : Bonded e✝ (g (ofSpace B.1)) (g (ofSpace B.2));  xx : Bonded xx✝ (g A.1) (g (ofSpace B.1))
  --> yy : Bonded yy✝ (g A.2) (g (ofSpace B.2));  xy : Bonded xy✝ (g A.1) (g (ofSpace B.2))
  --> yx : Bonded yx✝ (g A.2) (g (ofSpace B.1))
  --> ⊢ ∃ g, IsRigid g ∧ Layout own own first second d✝ e✝ xx✝ yy✝ xy✝ yx✝ (Prod.map g g A) (Prod.map g g (ofDipole B))
  have link {c c' n p q} (hp : AtHeight c p) (hq : AtHeight c' q) :
      Bonded n p q → Linked c c' n p q := by
    rintro ⟨_, _, rfl, far, s, t⟩; /-> far : ↑w✝¹ / 16 ≤ ‖(p - q).re‖ ^ 2;  s : Slants p (p - q) (↑w✝ / 16);  t : Slants q (p - q) (↑w✝ / 16)  ⊢ Linked c c' (strip_link w✝¹ w✝) p q -/ exact H.linked hp hq far s t
  exact ⟨g, rigid, link x y d, link u v e, link x u xx, link y v yy, link x v xy, link y u yx⟩

/-- The holes that run along the two dipoles, and those that bridge two of the gaps. -/
theorem IsRod.hasLines (H : StripChecks) (hA : IsRod a c A) (hB : InShell b B) {xy yx : ℕ}
    (g : Apart A B x y (xy / 256) (yx / 256)) :
    HasLines (strip_line 0 (grid_length a / 64)) (strip_line 0 (grid_length b / 64))
      (strip_line c (xy / 64)) (strip_line c (yx / 64)) A (ofDipole B) := by
  have reach {p : ComplexPoint} {n : ℕ} (h : n / 256 ≤ ‖p.re‖) : Reaches p (n / 64) := by
    grw [Reaches, Nat.cast_div_le]; push_cast; /-> ⊢ ↑n / 64 / 4 ≤ ‖p.re‖ -/ linarith
  refine ⟨H.hasLine_of_rigid (x := shell_length a • Dir.up) ?_ (reach (words_le ?_)),
    H.hasLine ((H.atHeight_ofSpace B.2).ofSpace_sub B.1) (reach (words_le hB.2.ge)),
    H.hasLine (by simpa [AtHeight, ofDipole] using hA.fst) (reach g.ket_bra),
    H.hasLine (hA.snd.ofSpace_sub _) (reach (g.bra_ket.trans_eq (norm_sub_rev ..)))⟩
  --> ⊢ (A.1 - A.2).dot (A.1 - A.2) = (ofSpace (shell_length a • ↑Dir.up)).dot (ofSpace (shell_length a • ↑Dir.up))
  · rw [hA.length, ComplexPoint.dot_ofSpace_self, Dir.norm_smul]; /-> ⊢ ↑(shell_length a) ^ 2 = ↑|shell_length a| ^ 2 -/ exact mod_cast (sq_abs _).symm
  --> ⊢ shell_length a ≤ ‖(ofSpace (shell_length a • ↑Dir.up)).re‖
  · rw [ComplexPoint.re_ofSpace, Dir.norm_smul]; /-> ⊢ shell_length a ≤ |shell_length a| -/ exact le_abs_self _

theorem Apart.le {A : Dipole} {u v : Space} (h : Apart (ofDipole A) B x x x x) (hu : IsEnd A u)
    (hv : IsEnd B v) : x ≤ ‖u - v‖ := by
  obtain ⟨_, _, _, _⟩ := h
  --> kets✝ : x ≤ ‖(ofDipole A).1.re - B.1‖;  bras✝ : x ≤ ‖(ofDipole A).2.re - B.2‖
  --> ket_bra✝ : x ≤ ‖(ofDipole A).1.re - B.2‖;  bra_ket✝ : x ≤ ‖(ofDipole A).2.re - B.1‖
  cases hu <;> cases hv <;> assumption

/-- The remainder of two real dipoles, by their least gap. -/
theorem HasTapers.norm_remainder_le (T : HasTapers) (h : AllSolved) {A : Dipole} (hA : InShell a A)
    (hB : InShell b B) (gaps : ∀ {u v}, IsEnd A u → IsEnd B v → x ≤ ‖u - v‖) :
    ‖remainder dataPhase A B‖ ≤ grid_far a b (grid_floor (x / grid_taper_step)) k := by
  have step := T.step_pos
  --> step : 0 < grid_taper_step
  refine (AreFar.norm_remainder_le
    ⟨hA, hB, one_pos, le_rfl, fun hu hv w => (T.between_le ?_).trans (one_mul _).ge⟩ T h
    fun _ => rfl).trans (one_mul _).le
  --> x✝ y✝ : Space;  hu : IsEnd A x✝;  hv : IsEnd B y✝;  w : ℕ
  --> ⊢ ↑(grid_floor (x / grid_taper_step)) * grid_taper_step ≤ ‖x✝ - y✝‖
  grw [← le_div_iff₀ step, (grid_floor_mem _).1, gaps hu hv]
  --> ⊢ max 0 (‖x✝ - y✝‖ / grid_taper_step) ≤ ‖x✝ - y✝‖ / grid_taper_step
  exact max_le (by positivity) le_rfl

/-- **The remainder has a `Continuation`**, given the bounds on single dipoles. -/
theorem nonempty_continuation (T : HasTapers) (pos : ∀ a < shell_count, 0 < shell_length a)
    (h : AllSolved) : Nonempty (Continuation (remainder dataPhase)) := by
  have H := T.charts
  --> H : StripChecks
  have model {a} (ha : a < shell_count) := inShell_centred ha (pos a ha).le .up 0
  --> model : ∀ {a : ℕ}, a < shell_count → InShell a ((0, 0) + centred (shell_length a • ↑Dir.up))
  choose! R relative swap eq le using fun a b (ha : a < shell_count) (hb : b < shell_count) =>
    H.exists_continuation (mul_pos (h (model ha)).least_pos (h (model hb)).least_pos)
      fun _ _ s hs t ht => (mul_le_mul ((h (model ha)).least_le hs) ((h (model hb)).least_le ht)
        (h (model hb)).least_pos.le (norm_nonneg _)).trans (norm_mul _ _).ge
  -- Each shell is the orbit of one dipole. Beyond the last shell, any function will do.
  --> R : ℕ → ℕ → ComplexEnds → ComplexEnds → ℂ
  --> relative : ∀ (a b : ℕ), a < shell_count → b < shell_count → IsRelative (R a b)
  --> swap : ∀ (a b : ℕ), a < shell_count → b < shell_count → ∀ (A B : ComplexEnds), R a b (adjointEnds A) (adjointEnds B) = (starRingEnd ℂ) (R a b A B)
  let F (a b) := if a < shell_count ∧ b < shell_count then R a b else 0
  have entire (a b) : Differentiable ℂ fun p : ComplexEnds × ComplexEnds => F a b p.1 p.2 := by
    unfold F; split_ifs with m; /-> m : a < shell_count ∧ b < shell_count  ⊢ Differentiable ℂ fun p => R a b p.1 p.2 -/ exacts [(relative a b m.1 m.2).entire, differentiable_const 0]
  have within {a b} (ha : a < shell_count) (hb : b < shell_count) : F a b = R a b :=
    ite_eq_left ⟨ha, hb⟩
  refine ⟨fun a b B A => F a b A (ofDipole B),
    fun a b B => (entire a b).fun_comp (f := (·, ofDipole B)) (by fun_prop),
    fun a b => (entire a b).continuous.comp'
      (f := fun p : Dipole × ComplexEnds => (p.2, ofDipole p.1)) (by unfold ofDipole; /-> a b : ℕ  ⊢ Continuous fun p => (p.2, ofSpace p.1.1, ofSpace p.1.2) -/ fun_prop),
    fun hA hB => ?_, fun a b B A => ?_, fun hA hB gaps framed => ?_,
    fun hA hB gaps => T.norm_remainder_le h hA hB gaps.le⟩
  --> a✝ b✝ : ℕ;  A✝ B✝ : Dipole;  hA : InShell a✝ A✝;  hB : InShell b✝ B✝
  --> ⊢ F a✝ b✝ (ofDipole A✝) (ofDipole B✝) = remainder dataPhase A✝ B✝
  · obtain ⟨g, rfl⟩ := exists_motion ((model hA.1).2.trans hA.2.symm)
    --> g : RigidMotion
    --> hA : InShell a✝ (g ((0, 0) + centred (shell_length a✝ • ↑Dir.up)).1, g ((0, 0) + centred (shell_length a✝ • ↑Dir.up)).2)
    --> ⊢ F a✝ b✝ (ofDipole (g ((0, 0) + centred (shell_length a✝ • ↑Dir.up)).1, g ((0, 0) + centred (shell_length a✝ • ↑Dir.up)).2)) (ofDipole B✝) = remainder dataPhase (g ((0, 0) + centred (shell_length a✝ • ↑Dir.up)).1, g ((0, 0) + centred (shell_length a✝ • ↑Dir.up)).2) B✝
    obtain ⟨g', rfl⟩ := exists_motion ((model hB.1).2.trans hB.2.symm)
    --> g' : RigidMotion
    --> hB : InShell b✝ (g' ((0, 0) + centred (shell_length b✝ • ↑Dir.up)).1, g' ((0, 0) + centred (shell_length b✝ • ↑Dir.up)).2)
    --> ⊢ F a✝ b✝ … (ofDipole (g' ((0, 0) + centred (shell_length b✝ • ↑Dir.up)).1, g' ((0, 0) + centred (shell_length b✝ • ↑Dir.up)).2)) = remainder dataPhase … (g' ((0, 0) + centred (shell_length b✝ • ↑Dir.up)).1, g' ((0, 0) + centred (shell_length b✝ • ↑Dir.up)).2)
    rw [within hA.1 hB.1, eq _ _ hA.1 hB.1]
  --> a b : ℕ;  B : Dipole;  A : ComplexEnds
  --> ⊢ ‖F a b (Prod.swap (star A)) (ofDipole (Prod.swap B))‖ = ‖F a b A (ofDipole B)‖
  · unfold F; split_ifs with m
    --> m : a < shell_count ∧ b < shell_count
    --> ⊢ ‖R a b (Prod.swap (star A)) (ofDipole (Prod.swap B))‖ = ‖R a b A (ofDipole B)‖
    · simpa [adjointEnds, ofDipole, star_ofSpace, Prod.swap] using
        congrArg norm (swap a b m.1 m.2 A (ofDipole B))
    --> m : ¬(a < shell_count ∧ b < shell_count)
    --> ⊢ ‖0 (Prod.swap (star A)) (ofDipole (Prod.swap B))‖ = ‖0 A (ofDipole B)‖
    · rfl
  -- The checker's three terms.
  --> a✝ b✝ c✝ : ℕ;  A✝ : ComplexEnds;  B✝ : Dipole;  x✝ y✝ : ℝ
  --> own✝ first✝ second✝ d✝ e✝ lxx✝ lyy✝ lxy✝ lyx✝ xy✝ yx✝ : ℕ;  hA : IsRod a✝ c✝ A✝;  hB : InShell b✝ B✝
  --> gaps : Apart A✝ B✝ x✝ y✝ (↑xy✝ / 256) (↑yx✝ / 256)
  --> framed : Framed A✝ B✝ own✝ first✝ second✝ d✝ e✝ lxx✝ lyy✝ lxy✝ lyx✝
  --> ⊢ ‖F a✝ b✝ A✝ (ofDipole B✝)‖ ≤ ∑ s ∈ Finset.range 2, (fun s => grid_term s c✝ a✝ b✝ xy✝ yx✝ own✝ first✝ second✝ d✝ e✝ lxx✝ lyy✝ lxy✝ lyx✝) s * rexp (contact s B✝ A✝) + (fun s => grid_term s c✝ a✝ b✝ xy✝ yx✝ own✝ first✝ second✝ d✝ e✝ lxx✝ lyy✝ lxy✝ lyx✝) 2
  obtain ⟨g, rigid, layout⟩ := framed.exists_layout H
  --> g : ComplexPoint → ComplexPoint;  rigid : IsRigid g
  --> layout : Layout own✝ own✝ first✝ second✝ d✝ e✝ lxx✝ lyy✝ lxy✝ lyx✝ (Prod.map g g A✝) (Prod.map g g (ofDipole B✝))
  rw [within hA.shell hB.1]
  --> ⊢ ‖R a✝ b✝ A✝ (ofDipole B✝)‖ ≤ …
  refine (le _ _ hA.shell hB.1 rigid layout (hA.hasLines H hB gaps)).trans
    (add_le_add (Finset.sum_le_sum fun s hs => ?_) ?_) <;> beta_reduce
  --> s : ℕ;  hs : s ∈ Finset.range 2
  --> ⊢ ‖pairPhase (complexPhase s) A✝ (ofDipole B✝)‖ * strip_term s own✝ own✝ first✝ second✝ d✝ e✝ lxx✝ lyy✝ lxy✝ lyx✝ (strip_line 0 (grid_length a✝ / 64)) (strip_line 0 (grid_length b✝ / 64)) (strip_line c✝ (xy✝ / 64)) (strip_line c✝ (yx✝ / 64)) ≤ … * rexp (contact s B✝ A✝)
  · grw [grid_term, ite_eq_left (Finset.mem_range.1 hs), ← le_abs_self, mul_comm,
      ← H.term_le_quick layout (Finset.mem_range.1 hs) (hA.hasLines H hB gaps)]
    --> ⊢ … * ‖pairPhase (complexPhase s) A✝ (ofDipole B✝)‖ ≤ strip_term s own✝ own✝ first✝ second✝ d✝ e✝ lxx✝ lyy✝ lxy✝ lyx✝ (strip_line 0 (grid_length a✝ / 64)) (strip_line 0 (grid_length b✝ / 64)) (strip_line c✝ (xy✝ / 64)) (strip_line c✝ (yx✝ / 64)) * rexp (contact s B✝ A✝)
    simp [pairPhase, Complex.norm_exp, contact, ofDipole]
  --> ⊢ ‖coherence dataPhase ((0, 0) + centred (shell_length a✝ • ↑Dir.up)) * coherence dataPhase ((0, 0) + centred (shell_length b✝ • ↑Dir.up))‖ * strip_subtracted own✝ own✝ first✝ second✝ d✝ e✝ (grid_least a✝ * grid_least b✝) ≤ grid_term 2 c✝ a✝ b✝ xy✝ yx✝ own✝ first✝ second✝ d✝ e✝ lxx✝ lyy✝ lxy✝ lyx✝
  · grw [le_abs_self (strip_subtracted ..),
      norm_mul_le_of_le (h (model hA.shell)).coherence_le (h (model hB.1)).coherence_le,
      le_abs_self (grid_coherence _ * _), ← abs_mul, grid_term, ite_eq_right (lt_irrefl 2)]

/-! ### The middle range and the pair phases -/

/-- The middle range of the repulsion of two tips, by the complex square `t` of their gap. It is a
mixture of the Gaussians between the widths of the hard core and of the table's blur. -/
def middle (t : ℂ) : ℂ := ∫ u in .Ioc move_blur⁻¹ shell_core⁻¹, (2 / √π : ℝ) * .exp (-t * u ^ 2)

@[fun_prop]
theorem differentiable_middle : Differentiable ℂ middle := differentiable_mean (by fun_prop)

/-- The charge of a tip of shell `a`. -/
def tip (a : ℕ) : ℂ := dataMove.kernel (shell_length a • Dir.up)

/-- The middle range of the repulsion, summed over the four pairs of tips with their charges. -/
def middleRanges (a b : ℕ) (B : Dipole) (A : ComplexEnds) : ℂ :=
  let felt (p : ComplexPoint) := conj (tip b) * middle ((p - ofSpace B.1).dot (p - ofSpace B.1)) +
    tip b * middle ((p - ofSpace B.2).dot (p - ofSpace B.2))
  conj (tip a) * felt A.1 + tip a * felt A.2

@[fun_prop]
theorem differentiable_middleRanges : Differentiable ℂ (middleRanges a b B) := by
  unfold middleRanges ComplexPoint.dot; /-> ⊢ Differentiable ℂ fun A => have felt := fun p => (starRingEnd ℂ) (tip b) * middle (∑ i, (p - ofSpace B.1) i * (p - ofSpace B.1) i) + tip b * middle (∑ i, (p - ofSpace B.2) i * (p - ofSpace B.2) i); (starRingEnd ℂ) (tip a) * felt A.1 + tip a * felt A.2 -/ fun_prop

@[fun_prop]
theorem continuous_middleRanges :
    Continuous fun p : Dipole × ComplexEnds => middleRanges a b p.1 p.2 := by
  have := differentiable_middle.continuous
  --> this : Continuous middle
  simp only [middleRanges, ComplexPoint.dot]
  --> ⊢ Continuous fun p => (starRingEnd ℂ) (tip a) * ((starRingEnd ℂ) (tip b) * middle (∑ i, (p.2.1 - ofSpace p.1.1) i * (p.2.1 - ofSpace p.1.1) i) + tip b * middle (∑ i, (p.2.1 - ofSpace p.1.2) i * (p.2.1 - ofSpace p.1.2) i)) + tip a * ((starRingEnd ℂ) (tip b) * middle (∑ i, (p.2.2 - ofSpace p.1.1) i * (p.2.2 - ofSpace p.1.1) i) + tip b * middle (∑ i, (p.2.2 - ofSpace p.1.2) i * (p.2.2 - ofSpace p.1.2) i))
  fun_prop

theorem norm_middleRanges_swap :
    ‖middleRanges a b B.swap (star A).swap‖ = ‖middleRanges a b B A‖ := by
  have e (p x) : middle ((star p - ofSpace x).dot (star p - ofSpace x)) =
      conj (middle ((p - ofSpace x).dot (p - ofSpace x))) := by
    simp [middle, ← integral_conj, ← Complex.exp_conj, ComplexPoint.dot, ofSpace, map_ofNat]
  rw [← Complex.norm_conj]
  --> ⊢ ‖(starRingEnd ℂ) (middleRanges a b (Prod.swap B) (Prod.swap (star A)))‖ = ‖middleRanges a b B A‖
  simp [middleRanges, e, add_comm]

theorem norm_tip_le (h : HasCharges) (ha : a < shell_count) : ‖tip a‖ ≤ grid_tip a := by
  grw [grid_tip, ← norm_shellTip, ← h.norm_tip_sub_le ha]; /-> ⊢ ‖tip a‖ ≤ ‖shellTip a‖ + ‖dataMove.kernel (shell_length a • ↑Dir.up) - shellTip a‖ -/ exact norm_le_norm_add_norm_sub' _ _

theorem norm_tips_le (h : HasCharges) (ha : a < shell_count) {u v : ℂ} {x y : ℝ} (hu : ‖u‖ ≤ x)
    (hv : ‖v‖ ≤ y) : ‖conj (tip a) * u + tip a * v‖ ≤ grid_tip a * x + grid_tip a * y :=
  norm_add_le_of_le (norm_mul_le_of_le (by simpa using norm_tip_le h ha) hu)
    (norm_mul_le_of_le (norm_tip_le h ha) hv)

/-- On the other edge of a strip, the pair phases have the inverse modulus. -/
theorem contact_star (s : ℕ) : contact s B (star A) = -contact s B A := by
  have e (x p) : complexPhase s (ofSpace x - star p) = conj (complexPhase s (ofSpace x - p)) := by
    rw [← ((continues_complexPhase s).reflect _).2, star_sub, star_ofSpace]
  simp [contact, e, neg_add_eq_sub]

theorem IsRod.star (h : IsRod a c A) : IsRod a c (star A) :=
  ⟨h.shell, by simpa [ComplexPoint.dot] using congrArg conj h.length, h.fst.star, h.snd.star⟩

theorem IsRod.swap (h : IsRod a c A) : IsRod a c A.swap :=
  ⟨h.shell, by rw [← h.length]; exact Finset.sum_congr rfl fun _ _ => by dsimp; ring, h.snd, h.fst⟩

theorem IsRod.norm_re_sq (h : IsRod a c A) :
    ‖(A.1 - A.2).re‖ ^ 2 = shell_length a ^ 2 + ‖(A.1 - A.2).im‖ ^ 2 := by
  simpa [ComplexPoint.dot_eq, sub_eq_iff_eq_add, ← Complex.ofReal_pow] using
    congrArg Complex.re h.length

theorem IsRod.le_norm_re (h : IsRod a c A) : shell_length a ≤ ‖(A.1 - A.2).re‖ :=
  le_of_sq_le_sq (by rw [h.norm_re_sq]; simp) (norm_nonneg _)

theorem sixteenths_le (h : k / 256 ≤ x) : ↑(k / 16) / 16 ≤ x := by
  grw [Nat.cast_div_le]; push_cast; /-> ⊢ ↑k / 16 / 16 ≤ x -/ linarith

namespace CaseChecks

variable (H : CaseChecks)
include H

theorem move_middle_eq (t : ℝ) :
    move_middle t = ∫ u in .Ioc move_blur⁻¹ shell_core⁻¹, 2 / √π * exp (-t * u ^ 2) := by
  have e (σ : ℝ) : move_blurred σ t = 2 / √π * ∫ u in 0..σ⁻¹, exp (-t * u ^ 2) := by
    rw [← mul_one σ⁻¹, ← mul_zero σ⁻¹, ← intervalIntegral.mul_integral_comp_mul_left, ← mul_assoc,
      move_blurred, boys]
    congr 1 <;> [ring; (congr with u; /-> u : ℝ  ⊢ u ^ (2 * 0) * rexp (-(t / σ ^ 2) * u ^ 2) = rexp (-t * (σ⁻¹ * u) ^ 2) -/ ring_nf)]
  rw [integral_const_mul, ← intervalIntegral.integral_of_le (inv_anti₀ H.core_pos H.core_le),
      move_middle, e, e, ← mul_sub, intervalIntegral.integral_interval_sub_left] <;>
    exact Continuous.intervalIntegrable (by fun_prop) _ _

theorem middleRanges_ofDipole (n m : Dir) (r : Space) :
    middleRanges a b
        (centred (shell_length b • m)) (ofDipole ((r, r) + centred (shell_length a • n))) =
      dataMove.tipEnergy (shell_length a • n) (shell_length b • m) r move_middle := by
  have e (x : Space) : middle (‖x‖ ^ 2) = move_middle (‖x‖ ^ 2) := by
    rw [H.move_middle_eq, ← integral_complex_ofReal]; /-> ⊢ middle (↑‖x‖ ^ 2) = ∫ (x_1 : ℝ) in Set.Ioc move_blur⁻¹ shell_core⁻¹, ↑(2 / √π * rexp (-‖x‖ ^ 2 * x_1 ^ 2)) -/ simp [middle]
  simp only [middleRanges, ofDipole, ← ofSpace_sub, ComplexPoint.dot_ofSpace_self, e,
    Move.tipEnergy, tip, dataMove.kernel_smul _ n, dataMove.kernel_smul _ m]
  simp [centred, sub_eq_add_neg]

/-- A Gaussian only depends on the real part of its exponent. -/
theorem norm_middle_le {p : ComplexPoint} {x : Space}
    {t : ℝ} (h : t ≤ ‖p.re - x‖ ^ 2 - ‖p.im‖ ^ 2) :
    ‖middle ((p - ofSpace x).dot (p - ofSpace x))‖ ≤ move_middle t := by
  rw [H.move_middle_eq, middle]
  --> ⊢ ‖∫ (u : ℝ) in Set.Ioc move_blur⁻¹ shell_core⁻¹, ↑(2 / √π) * Complex.exp (-(p - ofSpace x).dot (p - ofSpace x) * ↑u ^ 2)‖ ≤ ∫ (u : ℝ) in Set.Ioc move_blur⁻¹ shell_core⁻¹, 2 / √π * rexp (-t * u ^ 2)
  refine norm_integral_le_of_norm_le hasMean (.of_forall fun u =>
    norm_mul_le_of_le (Complex.norm_of_nonneg (by positivity)).le ?_)
  --> u : ℝ  ⊢ ‖Complex.exp (-(p - ofSpace x).dot (p - ofSpace x) * ↑u ^ 2)‖ ≤ rexp (-t * u ^ 2)
  grw [h, Complex.norm_exp, ← Complex.ofReal_pow, Complex.re_mul_ofReal]
  --> ⊢ rexp ((-(p - ofSpace x).dot (p - ofSpace x)).re * u ^ 2) ≤ rexp (-(‖p.re - x‖ ^ 2 - ‖p.im‖ ^ 2) * u ^ 2)
  simp [ComplexPoint.dot_eq]

/-- The middle ranges of two real dipoles, by their least gap. -/
theorem norm_middleRanges_real (h : HasCharges) (ha : a < shell_count)
    (hb : b < shell_count) {A : Dipole} {t : ℝ} (g : Apart (ofDipole A) B t t t t) :
    ‖middleRanges a b B (ofDipole A)‖ ≤
      4 * grid_tip a * grid_tip b * move_middle (max 0 t ^ 2) := by
  have one {y x : Space} (le : t ≤ ‖(ofSpace y).re - x‖) :=
    H.norm_middle_le (p := ofSpace y) (x := x) (t := max 0 t ^ 2) (by grw [le]; /-> y x : Space;  le : t ≤ ‖(ofSpace y).re - x‖  ⊢ max 0 ‖(ofSpace y).re - x‖ ^ 2 ≤ ‖(ofSpace y).re - x‖ ^ 2 - ‖(ofSpace y).im‖ ^ 2 -/ simp)
  --> one : ∀ {y x : Space}, t ≤ ‖(ofSpace y).re - x‖ → ‖middle ((ofSpace y - ofSpace x).dot (ofSpace y - ofSpace x))‖ ≤ move_middle (max 0 t ^ 2)
  exact (norm_tips_le h ha (norm_tips_le h hb (one g.kets) (one g.ket_bra))
    (norm_tips_le h hb (one g.bra_ket) (one g.bras))).trans_eq (by ring)

/-- The middle ranges, by the checker's gaps. -/
theorem norm_middleRanges_le (h : HasCharges) (hA : IsRod a c A) (hb : b < shell_count)
    {xx yy xy yx : ℕ} (g : Apart A B (xx / 256) (yy / 256) (xy / 256) (yx / 256)) :
    letI M (s) := grid_middle c (s / 16)
    ‖middleRanges a b B A‖ ≤ grid_tip a * grid_tip b * (M xx + M yy + M xy + M yx) := by
  have one {p : ComplexPoint} {x : Space} {s : ℕ} (hp : AtHeight c p) (hs : s / 256 ≤ ‖p.re - x‖) :
      ‖middle ((p - ofSpace x).dot (p - ofSpace x))‖ ≤ grid_middle c (s / 16) :=
    H.norm_middle_le (by grw [sixteenths_le hs, ← hp.2])
  exact (norm_tips_le h hA.shell (norm_tips_le h hb (one hA.fst g.kets) (one hA.fst g.ket_bra))
    (norm_tips_le h hb (one hA.snd g.bra_ket) (one hA.snd g.bras))).trans_eq (by ring)

/-- The pair phase of two ends, by their gap. -/
theorem abs_im_le {x : Space} {s : ℕ} (hs : s < 2) (hp : AtHeight c p) (h : k / 256 ≤ ‖p.re - x‖) :
    |(complexPhase s (ofSpace x - p)).im| ≤ strip_beyond (3 * c + s) 2 (k / 16) :=
  (H.sizes.phase (hp.ofSpace_sub x) hs 2).beyond <| Nat.le_floor <| by
    --> ⊢ ↑(k / 16) ≤ ‖(ofSpace x - p).re‖ / (1 / 16)
    simpa [norm_sub_rev, div_le_iff₀] using sixteenths_le h

end CaseChecks

namespace Continuation

variable (C : Continuation Γ) (H : CaseChecks) {xx yy xy yx : ℝ}
include H

/-! ### A simple frame -/

/-- **The size by five distances**, if each end is real or has the imaginary part of `p`. -/
theorem norm_le {calm : ℕ} (hA : IsRod a c A) (hB : InShell b B) (g : Apart A B xx yy xy yx)
    (own : ℓ ≤ ‖(A.1 - A.2).re‖) (hp : AtHeight c p) (im : {A.1.im, A.2.im} ⊆ ({0, p.im} : Set _))
    (real : calm ≠ 0 → ((ofSpace B.1 - A.1).dot (ofSpace B.1 - A.1)).im = 0) :
    ‖C.value a b B A‖ ≤ grid_size c calm a b ℓ xx yy xy yx := by
  have word {x} {v : Space} (h : x ≤ ‖v‖) : ↑(min 32767 (grid_floor (256 * x))) / 256 ≤ ‖v‖ := by
    grw [min_le_right, words_le h]
  -- Move all four ends back by half of that imaginary part.
  let o := (.I / 2 : ℂ) • ofSpace p.im
  have half {q : ComplexPoint} (h : q.im = 0 ∨ q.im = p.im) := atHeight_half (p := q - o) hp.1 <| by
    --> q : ComplexPoint;  h : q.im = 0 ∨ q.im = p.im  ⊢ ‖(q - o).im‖ ≤ strip_height c / 2
    grw [← hp.2]
    --> ⊢ ‖(q - o).im‖ ≤ ‖p.im‖ / 2
    obtain h | h := h <;> [rw [show (q - o).im = (-2⁻¹ : ℝ) • p.im by simp [o, h]];
        rw [show (q - o).im = (2⁻¹ : ℝ) • p.im by simp [o, h]; module]] <;>
      simp [norm_smul, div_eq_inv_mul]
  --> half : ∀ {q : ComplexPoint}, q.im = 0 ∨ q.im = p.im → AtHeight (grid_above c (grid_level c / 2)) (q - o)
  have link {x} {u v : ComplexPoint} (h : x ≤ ‖(u - v).re‖) :=
    bonded_of_le (slant := 16) (x := 1) (word (sub_sub_sub_cancel_right u v o ▸ h)) (by simp)
      fun y _ => by grw [abs_real_inner_le_norm, one_mul]
  --> link : ∀ {x : ℝ} {u v : ComplexPoint}, x ≤ ‖(u - v).re‖ → Bonded (strip_link (min 32767 (grid_floor (256 * x)) ^ 2 / 4096) 16) (u - o) (v - o)
  refine (C.le hA hB ⟨g.kets, g.bras, word g.ket_bra, word g.bra_ket⟩ ⟨(· - o), isRigid_sub _ _,
      ⟨half (im (.inl rfl)), half (im (.inr rfl)), half (.inl rfl), half (.inl rfl)⟩, link own,
      link hB.2.ge, link g.kets, link g.bras, link g.ket_bra, link g.bra_ket⟩).trans <|
    add_le_add (Finset.sum_le_sum fun s hs => mul_le_mul_of_nonneg_left ?_ (abs_nonneg _)) le_rfl
  -- A pair phase feels the whole height, unless the square of its gap is real.
  --> s : ℕ;  hs : s ∈ Finset.range 2  ⊢ (long)
  rw [Finset.mem_range] at hs
  --> hs : s < 2  ⊢ (long)
  grw [contact, le_of_abs_le (H.abs_im_le hs hA.snd (word g.bras)), ← neg_add_eq_sub, exp_add]
  refine mul_le_mul_of_nonneg_right (iteInduction (fun _ => ?_) fun h => ?_) (exp_nonneg _)
  --> x✝ : calm = 0
  --> ⊢ rexp (-(complexPhase s (ofSpace B.1 - A.1)).im) ≤ grid_contact c s ((fun k => min 32767 (grid_floor (256 * if k = 0 then xx else if k = 1 then yy else if k = 2 then xy else if k = 3 then yx else if k = 4 then ℓ else shell_length b))) 0 / 16)
  · exact exp_le_exp.2 ((neg_le_abs _).trans (H.abs_im_le hs hA.fst (word g.kets)))
  --> h : ¬calm = 0  ⊢ rexp (-(complexPhase s (ofSpace B.1 - A.1)).im) ≤ 1
  · rw [Complex.conj_eq_iff_im.1
      (by rw [complexPhase, ← phaseOfSq_conj, Complex.conj_eq_iff_im.2 (real h)])]
    --> ⊢ rexp (-0) ≤ 1
    simp

include C in
/-- The size for real dipoles, by their four gaps. -/
theorem norm_real_le {A : Dipole} (hA : InShell a A)
    (hB : InShell b B) (g : Apart (ofDipole A) B xx yy xy yx) :
    ‖Γ A B‖ ≤ grid_size 0 0 a b (shell_length a) xx yy xy yx :=
  have flat := H.sizes.atHeight_ofSpace
  C.eq hA hB ▸ C.norm_le H
    ⟨hA.1, by simp only [ofDipole, ← ofSpace_sub, ComplexPoint.dot_ofSpace_self, hA.2],
      flat _, flat _⟩ hB g
    hA.2.ge (flat 0) (by simp [ofDipole]) nofun

include C in
/-- The better of our two bounds on real dipoles, by their least gap. -/
theorem norm_le_beyond {A : Dipole} (hA : InShell a A) (hB : InShell b B)
    (g : Apart (ofDipole A) B x x x x) : ‖Γ A B‖ ≤ grid_real_beyond a b x :=
  le_min (C.norm_real_le H hA hB g) (C.far hA hB g)

end Continuation

end Jellium.Sharp.Grid

end

end Jellium.Upper.Sharp.Quadrature.Size

section Jellium.Upper.Sharp.Quadrature.Periodic

/-!
# Rules for one angle

The Fourier coefficients of an entire function fall like `exp (-η k)`, times its mean modulus on the
edges `Im z = ± η`. So it is enough to test a rule on the first few cosines or sines.

The *defect* of a rule is the resulting bound on its error, for a function whose mean modulus on the
edges is 1. We needn't know where the nodes came from. For an azimuth we expand the function in
cosines. For a polar angle `θ`, or *tilt*, we expand its product with `sin θ` in sines.

## Main statements

* `norm_rule_le`: testing a rule on the first terms of any such series.
* `norm_turn_rule_le` and `norm_tilt_rule_le`: the errors for an azimuth and for a tilt.
-/

open MeasureTheory Finset Real Jellium.Math Jellium.Sharp.Grid
open Complex (I)
open scoped Shortcuts

noncomputable section

namespace Jellium.Sharp

namespace Tilts

variable (t : Tilts)

/-- The tilt of a node. -/
def angle (i : ℕ) : ℝ := arccos (t.height i)

/-- The nodes avoid the poles, and their weights are not negative. -/
def IsProper : Prop := ∀ i < t.size, |t.height i| < 1 ∧ 0 ≤ t.share i

/-- The error of the rule for `sin (k θ) / sin θ`. -/
def miss (k : ℕ) : ℝ :=
  |(1 - (-1) ^ k) / (2 * k) - ∑ i ∈ range t.size, t.share i / sin (t.angle i) * sin (k * t.angle i)|

/-- A bound on the error of the rule for an even function `f`, if `f θ sin θ` has the mean modulus 1
on the edges `± η`. -/
def defect (η : ℝ) : ℝ :=
  2 * (∑ k ∈ range (4 * t.size), t.miss k * exp (-η) ^ k +
    (π / 2 + ∑ i ∈ range t.size, |t.share i / sin (t.angle i)|) * geomTail η (4 * t.size))

theorem defect_nonneg {η : ℝ} (hη : 0 < η) : 0 ≤ t.defect η := by
  have := geomTail_pos hη (4 * t.size)
  --> this : 0 < geomTail η (4 * t.size)
  unfold defect miss; /-> ⊢ 0 ≤ 2 * (∑ k ∈ range (4 * t.size), |(1 - (-1) ^ k) / (2 * ↑k) - ∑ i ∈ range t.size, t.share i / sin (t.angle i) * sin (↑k * t.angle i)| * rexp (-η) ^ k + (π / 2 + ∑ i ∈ range t.size, |t.share i / sin (t.angle i)|) * geomTail η (4 * t.size)) -/ positivity

theorem IsProper.sin_pos {t : Tilts} (h : t.IsProper) {i : ℕ} (hi : i < t.size) :
    0 < sin (t.angle i) := by
  simpa [angle, sin_arccos] using (h i hi).1

theorem IsProper.cos_angle {t : Tilts} (h : t.IsProper) {i : ℕ} (hi : i < t.size) :
    cos (t.angle i) = t.height i :=
  (abs_le.1 (h i hi).1.le).elim cos_arccos

end Tilts

namespace Grid

variable {f g : ℂ → ℂ} {η A : ℝ}

/-- The identity theorem. -/
theorem eq_of_ofReal (h : ∀ x : ℝ, f x = g x) (z : ℂ) (hf : Differentiable ℂ f := by fun_prop)
    (hg : Differentiable ℂ g := by fun_prop) : f z = g z :=
  congrFun (AnalyticOnNhd.eq_of_frequently_eq (fun z _ => hf.analyticAt z)
    (fun z _ => hg.analyticAt z) ((tendsto_add_one_div 0).frequently (.of_forall fun _ => h _))) z

section Series

variable (hf : Differentiable ℂ f) (hp : (fun x : ℝ => f x).Periodic (2 * π))
include hf hp

/-- We may move the contour of a Fourier coefficient by `i y`. -/
theorem norm_mean_wave_le (k : ℤ) (y : ℝ) :
    ‖∫ θ, .exp (-k * θ * I) * f θ ∂𝕋‖ ≤ exp (k * y) * ∫ θ, ‖f (θ + y * I)‖ ∂𝕋 := by
  let G (z : ℂ) := .exp (-k * z * I) * f z
  have e (z) : G (π + z) = G (↑(-π) + z) :=
    congrArg₂ HMul.hMul (Complex.exp_eq_exp_iff_exists_int.2 ⟨-k, by push_cast; ring⟩) <|
      eq_of_ofReal (f := fun z => f (π + z)) (g := fun z => f (↑(-π) + z))
        (fun x => by convert hp (-π + x) using 2 <;> push_cast <;> ring) z
  have h := Complex.integral_boundary_rect_eq_zero_of_differentiableOn G ⟨-π, 0⟩ ⟨π, y⟩
    (Differentiable.differentiableOn (by fun_prop))
  simp only [e, Complex.ofReal_zero, zero_mul, add_zero, add_sub_cancel_right, sub_eq_zero] at h
  --> h : ∫ (x : ℝ) in -π..π, G ↑x = ∫ (x : ℝ) in -π..π, G (↑x + ↑y * I)
  rw [mean_turn, h, ← mean_turn, ← integral_const_mul]
  --> ⊢ ‖∫ (φ : ℝ), G (↑φ + ↑y * I) ∂𝕋‖ ≤ ∫ (a : ℝ), rexp (↑k * y) * ‖f (↑a + ↑y * I)‖ ∂𝕋
  exact (norm_integral_le_integral_norm _).trans_eq (by simp [G, Complex.norm_exp])

/-- The Fourier series of the even and the odd part of an entire function. -/
theorem exists_fourier_series (hη : 0 < η) :
    ∃ a b : ℕ → ℂ, (∀ k : ℕ, max ‖a k‖ ‖b k‖ ≤ 2 * (∫ z, ‖f z‖ ∂edgeMeasure η) * exp (-(η * k))) ∧
      ∀ θ : ℝ, HasSum (fun k => a k * cos (k * θ)) ((f θ + f ↑(-θ)) / 2) ∧
        HasSum (fun k => b k * sin (k * θ)) ((f θ - f ↑(-θ)) / 2) := by
  have : Fact (0 < 2 * π) := ⟨two_pi_pos⟩
  obtain ⟨g, hg⟩ : ∃ g : C(AddCircle (2 * π), ℂ), ∀ θ : ℝ, g θ = f θ :=
    ⟨⟨hp.lift, continuous_coinduced_dom.2 (hf.continuous.comp Complex.continuous_ofReal)⟩,
      fun _ => rfl⟩
  have he (k : ℤ) (θ : ℝ) : fourier k (θ : AddCircle (2 * π)) = .exp (k * θ * I) := by
    rw [fourier_coe_apply]; exact congrArg _ (by push_cast; field)
  have coeff (k : ℤ) : fourierCoeff g k = ∫ θ, .exp (-k * θ * I) * f θ ∂𝕋 := by
    simp only [fourierCoeff_eq_intervalIntegral _ _ (-π), he, hg, mean_turn]; /-> ⊢ (1 / (2 * π)) • ∫ (x : ℝ) in -π..-π + 2 * π, Complex.exp (↑(-k) * ↑x * I) • f ↑x = (2 * π)⁻¹ • ∫ (θ : ℝ) in -π..π, Complex.exp (-↑k * ↑θ * I) * f ↑θ -/ simp [two_mul]
  -- For each coefficient, we shift the path to the edge on which its wave is small.
  have le (k : ℕ) : ‖fourierCoeff g k‖ + ‖fourierCoeff g (-k)‖ ≤
      2 * (∫ z, ‖f z‖ ∂edgeMeasure η) * exp (-(η * k)) := by
    grw [coeff, coeff, norm_mean_wave_le hf hp k (-η), norm_mean_wave_le hf hp (-k) η,
      mean_edge hf.continuous.norm]
    --> ⊢ rexp (↑↑k * -η) * ∫ (θ : ℝ), ‖f (↑θ + ↑(-η) * I)‖ ∂𝕋 + rexp (↑(-↑k) * η) * ∫ (θ : ℝ), ‖f (↑θ + ↑η * I)‖ ∂𝕋 ≤ 2 * ((∫ (φ : ℝ), ‖f (↑φ + ↑η * I)‖ ∂𝕋 + ∫ (φ : ℝ), ‖f (↑φ + ↑(-η) * I)‖ ∂𝕋) / 2) * rexp (-(η * ↑k))
    simp only [Int.cast_neg, Int.cast_natCast, mul_neg, neg_mul, mul_comm η]
    --> ⊢ rexp (-(↑k * η)) * ∫ (θ : ℝ), ‖f (↑θ + ↑(-η) * I)‖ ∂𝕋 + rexp (-(↑k * η)) * ∫ (θ : ℝ), ‖f (↑θ + ↑η * I)‖ ∂𝕋 ≤ … * rexp (-(↑k * η))
    linarith
  have hs : Summable (fourierCoeff g) :=
    .of_nat_of_neg (norm_tsum_sub_le_geomTail (N := 0) hη fun k _ => le_trans (by simp) (le k)).1
      (norm_tsum_sub_le_geomTail (N := 0) hη fun k _ => le_trans (by simp) (le k)).1
  have sum (θ : ℝ) := (has_pointwise_sum_fourier_series_of_summable hs θ).nat_add_neg.sub
    (hasSum_ite_eq 0 (fourierCoeff g 0))
  --> sum : ∀ (θ : ℝ), HasSum (fun b => fourierCoeff ⇑g ↑b • (fourier ↑b) ↑θ + fourierCoeff (⇑g) (-↑b) • (fourier (-↑b)) ↑θ - if b = 0 then fourierCoeff (⇑g) 0 else 0) (g ↑θ + fourierCoeff (⇑g) 0 • (fourier 0) ↑θ - fourierCoeff (⇑g) 0)
  simp only [fourier_zero, smul_eq_mul, mul_one, add_sub_cancel_right] at sum
  --> sum : ∀ (θ : ℝ), HasSum (fun b => fourierCoeff ⇑g ↑b * (fourier ↑b) ↑θ + fourierCoeff (⇑g) (-↑b) * (fourier (-↑b)) ↑θ - …) (g ↑θ)
  simp only [he, hg] at sum
  --> sum : ∀ (θ : ℝ), HasSum (fun b => fourierCoeff ⇑g ↑b * Complex.exp (↑↑b * ↑θ * I) + fourierCoeff (⇑g) (-↑b) * Complex.exp (↑(-↑b) * ↑θ * I) - …) (f ↑θ)
  refine ⟨fun k => fourierCoeff g k + if k = 0 then 0 else fourierCoeff g (-k),
      fun k => (fourierCoeff g k - fourierCoeff g (-k)) * I,
      fun k => le_trans (max_le (norm_add_le_of_le le_rfl (by split <;> simp))
        (by simpa using norm_sub_le _ _)) (le k),
      fun θ => ⟨(((sum θ).add (sum (-θ))).div_const 2).congr_fun fun k => ?_,
        (((sum θ).sub (sum (-θ))).div_const 2).congr_fun fun k => ?_⟩⟩ <;>
    by_cases h : k = 0 <;> simp only [Complex.exp_mul_I] <;> simp [h] <;> ring

end Series

/-- If `F` is a series in the bounded functions `e`, whose coefficients fall geometrically, then we
can test a rule on `K` of these. The rule has `n` nodes `x` with the weights `w`, and stands for the
density `ρ` on `[0, b]`. -/
theorem norm_rule_le {F : ℝ → ℂ} {c : ℕ → ℂ} {e : ℕ → ℝ → ℝ} {ρ : ℝ → ℝ} {b : ℝ} (hη : 0 < η)
    (hc : ∀ k : ℕ, ‖c k‖ ≤ A * exp (-(η * k))) (hs : ∀ x, HasSum (fun k => c k * e k x) (F x))
    (he : ∀ k x, |e k x| ≤ 1) (hb : 0 ≤ b) (hρ : ∀ x > 0, 0 ≤ ρ x) (n K : ℕ) (w x : ℕ → ℝ)
    (cF : Continuous F := by fun_prop) (ce : ∀ k, Continuous (e k) := by fun_prop)
    (cρ : Continuous ρ := by fun_prop) :
    ‖(∫ t in 0..b, ρ t * F t) - ∑ i ∈ range n, w i * F (x i)‖ ≤ A *
      (∑ k ∈ range K, |(∫ t in 0..b, ρ t * e k t) - ∑ i ∈ range n, w i * e k (x i)| * exp (-η) ^ k +
        ((∫ t in 0..b, ρ t) + ∑ i ∈ range n, |w i|) * geomTail η K) := by
  -- Split off the rest of the series, which we bound by its modulus in both the integral and the
  -- sum.
  obtain ⟨R, cR, hR, rfl⟩ : ∃ R : ℝ → ℂ, Continuous R ∧ (∀ t, ‖R t‖ ≤ A * geomTail η K) ∧
      (fun t => ∑ k ∈ range K, c k * e k t + R t) = F :=
    ⟨fun t => F t - ∑ k ∈ range K, c k * e k t, by fun_prop, fun t => by
      --> t : ℝ  ⊢ ‖(fun t => F t - ∑ k ∈ range K, c k * ↑(e k t)) t‖ ≤ A * geomTail η K
      simpa only [(hs t).tsum_eq] using (norm_tsum_sub_le_geomTail (N := K) hη fun k _ =>
        (norm_mul_le_of_le (hc k) ((Complex.norm_real _).trans_le (he k t))).trans_eq
          (mul_one _)).2, by simp⟩
  --> ⊢ ‖(∫ (t : ℝ) in 0..b, ↑(ρ t) * (fun t => ∑ k ∈ range K, c k * ↑(e k t) + R t) t) - ∑ i ∈ range n, ↑(w i) * (fun t => ∑ k ∈ range K, c k * ↑(e k t) + R t) (x i)‖ ≤ …
  simp only [intervalIntegral.integral_of_le hb, mul_add, sum_add_distrib]
  --> ⊢ ‖∫ (t : ℝ) in Set.Ioc 0 b, ↑(ρ t) * ∑ k ∈ range K, c k * ↑(e k t) + ↑(ρ t) * R t ∂volume - (∑ x_1 ∈ range n, ↑(w x_1) * ∑ k ∈ range K, c k * ↑(e k (x x_1)) + ∑ x_1 ∈ range n, ↑(w x_1) * R (x x_1))‖ ≤ A * ∑ x_1 ∈ range K, |∫ (t : ℝ) in Set.Ioc 0 b, ρ t * e x_1 t ∂volume - ∑ i ∈ range n, w i * e x_1 (x i)| * rexp (-η) ^ x_1 + A * ((∫ (t : ℝ) in Set.Ioc 0 b, ρ t ∂volume + ∑ i ∈ range n, |w i|) * geomTail η K)
  rw [integral_add hasMean hasMean, add_sub_add_comm]
  --> ⊢ ‖∫ (a : ℝ) in Set.Ioc 0 b, ↑(ρ a) * ∑ k ∈ range K, c k * ↑(e k a) ∂volume - … + (∫ (a : ℝ) in Set.Ioc 0 b, ↑(ρ a) * R a ∂volume - …)‖ ≤ …
  refine norm_add_le_of_le ?_ ?_
  --> ⊢ ‖∫ (a : ℝ) in Set.Ioc 0 b, ↑(ρ a) * ∑ k ∈ range K, c k * ↑(e k a) ∂volume - ∑ x_1 ∈ range n, ↑(w x_1) * ∑ k ∈ range K, c k * ↑(e k (x x_1))‖ ≤ A * ∑ x_1 ∈ range K, |∫ (t : ℝ) in Set.Ioc 0 b, ρ t * e x_1 t ∂volume - ∑ i ∈ range n, w i * e x_1 (x i)| * rexp (-η) ^ x_1
  · simp only [mul_sum, mul_left_comm _ (c _)]
    --> ⊢ ‖∫ (a : ℝ) in Set.Ioc 0 b, ∑ x ∈ range K, c x * (↑(ρ a) * ↑(e x a)) ∂volume - ∑ x_1 ∈ range n, ∑ x_2 ∈ range K, c x_2 * (↑(w x_1) * ↑(e x_2 (x x_1)))‖ ≤ ∑ i ∈ range K, A * (|∫ (t : ℝ) in Set.Ioc 0 b, ρ t * e i t ∂volume - ∑ i_1 ∈ range n, w i_1 * e i (x i_1)| * rexp (-η) ^ i)
    rw [integral_finsetSum _ fun _ _ => hasMean, sum_comm, ← sum_sub_distrib]
    --> ⊢ ‖∑ x_1 ∈ range K, (∫ (a : ℝ) in Set.Ioc 0 b, c x_1 * (↑(ρ a) * ↑(e x_1 a)) ∂volume - ∑ x_2 ∈ range n, c x_1 * (↑(w x_2) * ↑(e x_1 (x x_2))))‖ ≤ …
    refine norm_sum_le_of_le _ fun k _ => ?_
    --> k : ℕ;  x✝ : k ∈ range K
    --> ⊢ ‖∫ (a : ℝ) in Set.Ioc 0 b, c k * (↑(ρ a) * ↑(e k a)) ∂volume - ∑ x_1 ∈ range n, c k * (↑(w x_1) * ↑(e k (x x_1)))‖ ≤ A * (|∫ (t : ℝ) in Set.Ioc 0 b, ρ t * e k t ∂volume - ∑ i ∈ range n, w i * e k (x i)| * rexp (-η) ^ k)
    simp only [integral_const_mul, ← mul_sum, ← mul_sub, ← Complex.ofReal_mul]
    --> ⊢ ‖c k * (∫ (a : ℝ) in Set.Ioc 0 b, ↑(ρ a * e k a) ∂volume - ∑ i ∈ range n, ↑(w i * e k (x i)))‖ ≤ …
    grw [integral_complex_ofReal, ← Complex.ofReal_sum, ← Complex.ofReal_sub, norm_mul, hc,
      Complex.norm_real, norm_eq_abs, ← exp_nat_mul]
    --> ⊢ A * rexp (-(η * ↑k)) * |∫ (x : ℝ) in Set.Ioc 0 b, ρ x * e k x ∂volume - ∑ i ∈ range n, w i * e k (x i)| ≤ A * (… * rexp (↑k * -η))
    exact le_of_eq (by ring_nf)
  --> ⊢ ‖∫ (a : ℝ) in Set.Ioc 0 b, ↑(ρ a) * R a ∂volume - ∑ x_1 ∈ range n, ↑(w x_1) * R (x x_1)‖ ≤ A * ((∫ (t : ℝ) in Set.Ioc 0 b, ρ t ∂volume + ∑ i ∈ range n, |w i|) * geomTail η K)
  · rw [mul_left_comm, add_mul, ← integral_mul_const, sum_mul]
    --> ⊢ … ≤ ∫ (a : ℝ) in Set.Ioc 0 b, ρ a * (A * geomTail η K) ∂volume + ∑ i ∈ range n, |w i| * (A * geomTail η K)
    exact norm_sub_le_of_le
      (norm_integral_le_of_norm_le hasMean ((ae_restrict_mem measurableSet_Ioc).mono fun t ht =>
        norm_mul_le_of_le (Complex.norm_of_nonneg (hρ t ht.1)).le (hR t)))
      (norm_sum_le_of_le _ fun i _ => norm_mul_le_of_le (Complex.norm_real _).le (hR _))

/-- The error of `T` azimuths in `(0, π)`, for the mean modulus 1 on the edges `± η`. -/
def turnDefect (T : ℕ) (η : ℝ) : ℝ := 2 * (exp (-η) ^ (2 * T) + 2 * geomTail η (4 * T))

theorem turnDefect_nonneg (T : ℕ) (hη : 0 < η) : 0 ≤ turnDefect T η := by
  have := geomTail_pos hη (4 * T)
  --> this : 0 < geomTail η (4 * T)
  unfold turnDefect; /-> ⊢ 0 ≤ 2 * (rexp (-η) ^ (2 * T) + 2 * geomTail η (4 * T)) -/ positivity

/-- The midpoint rule only mistakes the cosines whose order is a multiple of `2 T`. -/
theorem sum_cos_midNode {T k : ℕ} (hT : 0 < T) (h : ¬2 * T ∣ k) :
    ∑ i ∈ range T, cos (k * midNode (π / T) i) = 0 := by
  have key := sum_range_sub (fun i => sin (k * (π / T * i))) T
  --> key : ∑ i ∈ range T, (sin (↑k * (π / ↑T * ↑(i + 1))) - sin (↑k * (π / ↑T * ↑i))) = sin (↑k * (π / ↑T * ↑T)) - sin (↑k * (π / ↑T * ↑0))
  rw [div_mul_cancel₀ _ (by positivity), sin_nat_mul_pi] at key
  --> key : ∑ i ∈ range T, (sin (↑k * (π / ↑T * ↑(i + 1))) - sin (↑k * (π / ↑T * ↑i))) = 0 - sin (↑k * (π / ↑T * ↑0))
  refine mul_left_cancel₀ (mul_ne_zero two_ne_zero
    (sin_ne_zero_iff (x := k * (π / T) / 2).2 fun n e => h (Int.natCast_dvd_natCast.1 ⟨n, ?_⟩))) ?_
  --> n : ℤ;  e : ↑n * π = ↑k * (π / ↑T) / 2  ⊢ ↑k = ↑(2 * T) * n
  · field_simp at e; rify; /-> e : ↑n * ↑T * 2 = ↑k  ⊢ ↑k = 2 * ↑T * ↑n -/ linarith
  --> ⊢ 2 * sin (↑k * (π / ↑T) / 2) * ∑ i ∈ range T, cos (↑k * midNode (π / ↑T) i) = 2 * sin (↑k * (π / ↑T) / 2) * 0
  · rw [mul_sum]
    --> ⊢ ∑ i ∈ range T, 2 * sin (↑k * (π / ↑T) / 2) * cos (↑k * midNode (π / ↑T) i) = 2 * sin (↑k * (π / ↑T) / 2) * 0
    refine .trans (sum_congr rfl fun i _ => ?_) (key.trans (by simp))
    --> i : ℕ;  x✝ : i ∈ range T  ⊢ … = sin (↑k * (π / ↑T * ↑(i + 1))) - sin (↑k * (π / ↑T * ↑i))
    rw [sin_sub_sin, midNode]
    --> ⊢ 2 * sin (↑k * (π / ↑T) / 2) * cos (↑k * (π / ↑T * (1 / 2 + ↑i))) = 2 * sin ((↑k * (π / ↑T * ↑(i + 1)) - ↑k * (π / ↑T * ↑i)) / 2) * cos ((↑k * (π / ↑T * ↑(i + 1)) + ↑k * (π / ↑T * ↑i)) / 2)
    push_cast
    --> ⊢ … = 2 * sin ((↑k * (π / ↑T * (↑i + 1)) - ↑k * (π / ↑T * ↑i)) / 2) * cos ((↑k * (π / ↑T * (↑i + 1)) + ↑k * (π / ↑T * ↑i)) / 2)
    ring_nf

variable (hf : Differentiable ℂ f) (hp : (fun x : ℝ => f x).Periodic (2 * π))
  (he : ∀ x : ℝ, f ↑(-x) = f x) (hη : 0 < η)
include hf hp he hη

/-- **The rule for an azimuth.** An even, periodic and entire function needs only `T` midpoints in
half a turn. -/
theorem norm_turn_rule_le {T : ℕ} (hT : 0 < T) :
    ‖∫ φ, f φ ∂𝕋 - (∑ i ∈ range T, f (midNode (π / T) i)) / T‖ ≤
      turnDefect T η * ∫ z, ‖f z‖ ∂edgeMeasure η := by
  obtain ⟨a, b, le, sum⟩ := exists_fourier_series hf hp hη
  --> a b : ℕ → ℂ
  --> le : ∀ (k : ℕ), max ‖a k‖ ‖b k‖ ≤ (2 * ∫ (z : ℂ), ‖f z‖ ∂edgeMeasure η) * rexp (-(η * ↑k))
  --> sum : ∀ (θ : ℝ), HasSum (fun k => a k * ↑(cos (↑k * θ))) ((f ↑θ + f ↑(-θ)) / 2) ∧ HasSum (fun k => b k * ↑(sin (↑k * θ))) ((f ↑θ - f ↑(-θ)) / 2)
  simp only [he, add_self_div_two, max_le_iff] at sum le
  --> sum : ∀ (θ : ℝ), HasSum (fun k => a k * ↑(cos (↑k * θ))) (f ↑θ) ∧ HasSum (fun k => b k * ↑(sin (↑k * θ))) ((f ↑θ - f ↑θ) / 2)
  --> le : ∀ (k : ℕ), ‖a k‖ ≤ … ∧ ‖b k‖ ≤ (2 * ∫ (z : ℂ), ‖f z‖ ∂edgeMeasure η) * rexp (-(η * ↑k))
  have cf := hf.continuous
  --> cf : Continuous f
  have key := norm_rule_le (ρ := fun _ => π⁻¹) hη (fun k => (le k).1) (fun θ => (sum θ).1)
    (fun _ _ => abs_cos_le_one _) pi_pos.le (fun _ _ => by positivity) T (4 * T)
    (fun _ => (T : ℝ)⁻¹) (midNode (π / T))
  --> key : ‖(∫ (t : ℝ) in 0..π, ↑π⁻¹ * f ↑t) - ∑ i ∈ range T, ↑(↑T)⁻¹ * f ↑(midNode (π / ↑T) i)‖ ≤ (2 * ∫ (z : ℂ), ‖f z‖ ∂edgeMeasure η) * (∑ k ∈ range (4 * T), |(∫ (t : ℝ) in 0..π, π⁻¹ * cos (↑k * t)) - ∑ i ∈ range T, (↑T)⁻¹ * cos (↑k * midNode (π / ↑T) i)| * rexp (-η) ^ k + ((∫ (t : ℝ) in 0..π, π⁻¹) + ∑ i ∈ range T, |(↑T)⁻¹|) * geomTail η (4 * T))
  have zero {k : ℕ} (hk : k ≠ 0) : ∫ t in 0..π, π⁻¹ * cos (k * t) = 0 := by simp [hk]
  have twice (i : ℕ) : cos ((2 * T : ℕ) * midNode (π / T) i) = -1 :=
    .trans (congrArg cos (by push_cast [midNode]; field)) (cos_nat_mul_two_pi_add_pi i)
  -- Among the first `4 T` cosines, the rule mistakes only that of order `2 T`.
  rw [sum_eq_single_of_mem (s := range (4 * T)) (2 * T) (by simp; omega) fun k hk ne => ?_,
    zero (by omega)] at key
  --> key : … ≤ … * (|0 - ∑ i ∈ range T, (↑T)⁻¹ * cos (↑(2 * T) * midNode (π / ↑T) i)| * rexp (-η) ^ (2 * T) + …)
  · convert key using 1
    --> ⊢ … = ‖(∫ (t : ℝ) in 0..π, ↑π⁻¹ * f ↑t) - ∑ i ∈ range T, ↑(↑T)⁻¹ * f ↑(midNode (π / ↑T) i)‖
    · simp only [mean_turn_half (f := (f ·)) (by fun_prop), he, ← two_mul, ← mul_sum]
      --> ⊢ ‖((2 * π)⁻¹ • ∫ (φ : ℝ) in 0..π, 2 * f ↑φ) - …‖ = ‖(∫ (t : ℝ) in 0..π, ↑π⁻¹ * f ↑t) - ↑(↑T)⁻¹ * ∑ i ∈ range T, f ↑(midNode (π / ↑T) i)‖
      congr 1; simp; /-> ⊢ (↑π)⁻¹ * 2⁻¹ * (2 * ∫ (x : ℝ) in 0..π, f ↑x) - … = ((↑π)⁻¹ * ∫ (x : ℝ) in 0..π, f ↑x) - (↑T)⁻¹ * … -/ ring
    --> ⊢ … = (2 * ∫ (z : ℂ), ‖f z‖ ∂edgeMeasure η) * (|0 - ∑ i ∈ range T, (↑T)⁻¹ * cos (↑(2 * T) * midNode (π / ↑T) i)| * rexp (-η) ^ (2 * T) + ((∫ (t : ℝ) in 0..π, π⁻¹) + ∑ i ∈ range T, |(↑T)⁻¹|) * geomTail η (4 * T))
    · simp only [twice]; simp [turnDefect, hT.ne']; /-> ⊢ 2 * (rexp (-η) ^ (2 * T) + 2 * geomTail η (4 * T)) * ∫ (z : ℂ), ‖f z‖ ∂edgeMeasure η = … * (rexp (-η) ^ (2 * T) + (1 + 1) * geomTail η (4 * T)) -/ ring
  --> k : ℕ;  hk : k ∈ range (4 * T);  ne : k ≠ 2 * T
  --> ⊢ |(∫ (t : ℝ) in 0..π, π⁻¹ * cos (↑k * t)) - ∑ i ∈ range T, (↑T)⁻¹ * cos (↑k * midNode (π / ↑T) i)| * rexp (-η) ^ k = 0
  obtain rfl | h := eq_or_ne k 0
  --> hk : 0 ∈ range (4 * T);  ne : 0 ≠ 2 * T
  --> ⊢ |(∫ (t : ℝ) in 0..π, π⁻¹ * cos (↑0 * t)) - ∑ i ∈ range T, (↑T)⁻¹ * cos (↑0 * midNode (π / ↑T) i)| * rexp (-η) ^ 0 = 0
  · simp [hT.ne']
  --> h : k ≠ 0
  rw [zero h, ← mul_sum,
    sum_cos_midNode hT fun d => ne (Nat.eq_of_dvd_of_lt_two_mul h d (by simp at hk; /-> d : 2 * T ∣ k;  hk : k < 4 * T  ⊢ k < 2 * (2 * T) -/ omega))]
  --> ⊢ |0 - (↑T)⁻¹ * 0| * rexp (-η) ^ k = 0
  simp

/-- **The rule for a tilt** errs by at most its defect, times the mean modulus of `f z sin z` on the
edges. -/
theorem norm_tilt_rule_le {t : Tilts} (ht : t.IsProper) :
    ‖∫ c, f (arccos c) ∂heightMeasure - ∑ i ∈ range t.size, t.share i * f (t.angle i)‖ ≤
      t.defect η * ∫ z, ‖z.sin * f z‖ ∂edgeMeasure η := by
  obtain ⟨a, b, le, sum⟩ := exists_fourier_series (f := fun z => z.sin * f z) (by fun_prop)
    (.mul (by simp [Complex.sin_add]) hp) hη
  --> a b : ℕ → ℂ
  --> le : ∀ (k : ℕ), max ‖a k‖ ‖b k‖ ≤ (2 * ∫ (z : ℂ), ‖Complex.sin z * f z‖ ∂edgeMeasure η) * rexp (-(η * ↑k))
  --> sum : ∀ (θ : ℝ), HasSum (fun k => a k * ↑(cos (↑k * θ))) ((Complex.sin ↑θ * f ↑θ + Complex.sin ↑(-θ) * f ↑(-θ)) / 2) ∧ HasSum (fun k => b k * ↑(sin (↑k * θ))) ((Complex.sin ↑θ * f ↑θ - Complex.sin ↑(-θ) * f ↑(-θ)) / 2)
  simp only [he, ← Complex.ofReal_sin, sin_neg, Complex.ofReal_neg (sin _), neg_mul, sub_neg_eq_add,
    add_self_div_two, max_le_iff] at sum le
  --> sum : ∀ (θ : ℝ), HasSum (fun k => a k * ↑(cos (↑k * θ))) ((↑(sin θ) * f ↑θ + -(↑(sin θ) * f ↑θ)) / 2) ∧ HasSum (fun k => b k * ↑(sin (↑k * θ))) (↑(sin θ) * f ↑θ)
  --> le : ∀ (k : ℕ), ‖a k‖ ≤ … ∧ ‖b k‖ ≤ (2 * ∫ (z : ℂ), ‖Complex.sin z * f z‖ ∂edgeMeasure η) * rexp (-(η * ↑k))
  have cf := hf.continuous
  --> cf : Continuous f
  have test (k : ℕ) : ∫ t in 0..π, 2⁻¹ * sin (k * t) = (1 - (-1) ^ k) / (2 * k) := by
    by_cases hk : k = 0 <;> simp [hk, cos_nat_mul_pi]; /-> hk : ¬k = 0  ⊢ 2⁻¹ * ((↑k)⁻¹ * (1 - (-1) ^ k)) = (1 - (-1) ^ k) / (2 * ↑k) -/ ring
  convert norm_rule_le (ρ := fun _ => 2⁻¹) hη (fun k => (le k).2) (fun θ => (sum θ).2)
    (fun _ _ => abs_sin_le_one _) pi_pos.le (by norm_num) t.size (4 * t.size)
    (fun i => t.share i / sin (t.angle i)) t.angle using 1
  --> ⊢ … = ‖(∫ (t : ℝ) in 0..π, ↑2⁻¹ * (↑(sin t) * f ↑t)) - ∑ i ∈ range t.size, ↑(t.share i / sin (t.angle i)) * (↑(sin (t.angle i)) * f ↑(t.angle i))‖
  · rw [mean_tilt (f := (f ·)) (by fun_prop), ← intervalIntegral.integral_smul]
    --> ⊢ ‖(∫ (x : ℝ) in 0..π, 2⁻¹ • sin x • f ↑x) - …‖ = …
    refine congrArg (‖_ - ·‖) (sum_congr rfl fun i hi => ?_)
    --> i : ℕ;  hi : i ∈ range t.size
    --> ⊢ ↑(t.share i) * f ↑(t.angle i) = ↑(t.share i / sin (t.angle i)) * (↑(sin (t.angle i)) * f ↑(t.angle i))
    rw [← mul_assoc, ← Complex.ofReal_mul, div_mul_cancel₀ _ (ht.sin_pos (mem_range.1 hi)).ne']
  --> ⊢ … = (2 * ∫ (z : ℂ), ‖Complex.sin z * f z‖ ∂edgeMeasure η) * (∑ k ∈ range (4 * t.size), |(∫ (t : ℝ) in 0..π, 2⁻¹ * sin (↑k * t)) - ∑ i ∈ range t.size, t.share i / sin (t.angle i) * sin (↑k * t.angle i)| * rexp (-η) ^ k + ((∫ (t : ℝ) in 0..π, 2⁻¹) + ∑ i ∈ range t.size, |t.share i / sin (t.angle i)|) * geomTail η (4 * t.size))
  · simp only [test, Tilts.defect, Tilts.miss, intervalIntegral.integral_const, smul_eq_mul]; ring

end Grid

end Jellium.Sharp

end

end Jellium.Upper.Sharp.Quadrature.Periodic

section Jellium.Upper.Sharp.Quadrature.Waves

/-!
# How much a sum of waves swells off the real axis

The mean square of a wave of frequency `k` swells by `cosh (2 η k)` on the edges `Im z = ± η`. Now
add orthogonal functions, of which number `j` has no frequency above `j + 1`. They need not stay
orthogonal on the edges. Still, their sum swells no more than if each had just that frequency.

## Main statements

* `edge_waves_sq`: Parseval's formula on the edges.
* `integral_weight_le`: the argument for any rising weight, which we cut into layers.
* `meanSq_edges_le`: the result for trigonometric polynomials.
-/

open MeasureTheory Finset Real Jellium.Math
open Complex (I)
open scoped Shortcuts ComplexConjugate

noncomputable section

namespace Jellium.Sharp.Grid

variable {X ι : Type} [MeasurableSpace X] {μ : Measure X} {L M : ℕ} {η : ℝ} {E W : ℕ → ℝ}

/-- A weight is a sum of layers. Layer `j` only meets the terms from number `j` on. -/
theorem weight_mul_le {ψ : ℕ → ℂ} {w : ℝ} (hW : Monotone W) (h : ∀ j, ψ j ≠ 0 → w ≤ W (j + 1)) :
    (w - W 0) * ‖∑ j ∈ range L, ψ j‖ ^ 2 ≤
      ∑ j ∈ range L, (W (j + 1) - W j) * ‖∑ i ∈ Ico j L, ψ i‖ ^ 2 := by
  induction L generalizing ψ W with
  --> ⊢ (w - W 0) * ‖∑ j ∈ range 0, ψ j‖ ^ 2 ≤ ∑ j ∈ range 0, (W (j + 1) - W j) * ‖∑ i ∈ Ico j 0, ψ i‖ ^ 2
  | zero => simp
  | succ L ih =>
    --> ih : ∀ {W : ℕ → ℝ} {ψ : ℕ → ℂ}, Monotone W → (∀ (j : ℕ), ψ j ≠ 0 → w ≤ W (j + 1)) → (w - W 0) * ‖∑ j ∈ range L, ψ j‖ ^ 2 ≤ ∑ j ∈ range L, (W (j + 1) - W j) * ‖∑ i ∈ Ico j L, ψ i‖ ^ 2
    --> ⊢ (w - W 0) * ‖∑ j ∈ range (L + 1), ψ j‖ ^ 2 ≤ ∑ j ∈ range (L + 1), (W (j + 1) - W j) * ‖∑ i ∈ Ico j (L + 1), ψ i‖ ^ 2
    rw [sum_range_succ' fun j => (W (j + 1) - W j) * _, ← range_eq_Ico, ← sub_le_iff_le_add,
      ← sub_mul, sub_sub_sub_cancel_right]
    --> ⊢ (w - W (0 + 1)) * ‖∑ j ∈ range (L + 1), ψ j‖ ^ 2 ≤ ∑ k ∈ range L, (W (k + 1 + 1) - W (k + 1)) * ‖∑ i ∈ Ico (k + 1) (L + 1), ψ i‖ ^ 2
    by_cases h₀ : ψ 0 = 0
    --> h₀ : ψ 0 = 0
    · simpa only [sum_range_succ', h₀, add_zero, sum_Ico_add'] using
        ih (W := fun j => W (j + 1)) (fun _ _ h => hW (by omega)) fun j => h (j + 1)
    --> h₀ : ¬ψ 0 = 0
    · exact (mul_nonpos_of_nonpos_of_nonneg (sub_nonpos.2 (h 0 h₀)) (sq_nonneg _)).trans
        (sum_nonneg fun j _ => mul_nonneg (sub_nonneg.2 (hW (by omega))) (sq_nonneg _))

/-- **Weighted norms**, if term `j` lives where the weight is at most `W (j + 1)`. Without the
weight, the squared norm of any sum of terms must be at most the sum of their `E`, as it is for
orthogonal ones. -/
theorem integral_weight_le {ψ : ℕ → X → ℂ} {w : X → ℝ} (hW : Monotone W) (h₀ : 0 ≤ W 0)
    (hw : ∀ x, 0 ≤ w x) (h : ∀ x j, ψ j x ≠ 0 → w x ≤ W (j + 1))
    (hi : ∀ s, Integrable (fun x => ‖∑ j ∈ s, ψ j x‖ ^ 2) μ)
    (hE : ∀ s ⊆ range L, ∫ x, ‖∑ j ∈ s, ψ j x‖ ^ 2 ∂μ ≤ ∑ j ∈ s, E j) :
    ∫ x, w x * ‖∑ j ∈ range L, ψ j x‖ ^ 2 ∂μ ≤ ∑ j ∈ range L, W (j + 1) * E j := by
  have i (j) (_ : j ∈ range L) := (hi (Ico j L)).const_mul (W (j + 1) - W j)
  --> i : ∀ j ∈ range L, Integrable (fun x => (W (j + 1) - W j) * ‖∑ j ∈ Ico j L, ψ j x‖ ^ 2) μ
  refine (integral_mono_of_nonneg (.of_forall fun x => mul_nonneg (hw x) (sq_nonneg _))
    (((hi (range L)).const_mul (W 0)).fun_add (integrable_finsetSum _ i))
    (.of_forall fun x => by linarith [weight_mul_le (L := L) hW (h x)])).trans ?_
  --> ⊢ ∫ (a : X), W 0 * ‖∑ j ∈ range L, ψ j a‖ ^ 2 + ∑ i ∈ range L, (W (i + 1) - W i) * ‖∑ j ∈ Ico i L, ψ j a‖ ^ 2 ∂μ ≤ ∑ j ∈ range L, W (j + 1) * E j
  rw [integral_add ((hi _).const_mul _) (integrable_finsetSum _ i), integral_finsetSum _ i]
  --> ⊢ ∫ (a : X), W 0 * ‖∑ j ∈ range L, ψ j a‖ ^ 2 ∂μ + ∑ i ∈ range L, ∫ (a : X), … ∂μ ≤ ∑ j ∈ range L, W (j + 1) * E j
  simp only [integral_const_mul]
  --> ⊢ W 0 * ∫ (a : X), ‖∑ j ∈ range L, ψ j a‖ ^ 2 ∂μ + ∑ x ∈ range L, (W (x + 1) - W x) * ∫ (a : X), ‖∑ j ∈ Ico x L, ψ j a‖ ^ 2 ∂μ ≤ ∑ j ∈ range L, W (j + 1) * E j
  grw [hE _ subset_rfl, sum_le_sum fun j _ =>
    mul_le_mul_of_nonneg_left (hE (Ico j L) (by grind)) (sub_nonneg.2 (hW j.le_succ))]
  --> ⊢ W 0 * ∑ j ∈ range L, E j + ∑ i ∈ range L, (W i.succ - W i) * ∑ j ∈ Ico i L, E j ≤ ∑ j ∈ range L, W (j + 1) * E j
  simp only [mul_sum, range_eq_Ico, sum_Ico_Ico_comm, ← sum_add_distrib, ← sum_mul, ← add_mul]
  --> ⊢ ∑ x ∈ Ico 0 L, (W 0 + ∑ i ∈ Ico 0 (x + 1), (W i.succ - W i)) * E x ≤ ∑ x ∈ Ico 0 L, W (x + 1) * E x
  simp only [← range_eq_Ico, Nat.succ_eq_add_one, sum_range_sub, add_sub_cancel, le_rfl]

/-- Pythagoras's theorem. -/
theorem integral_sum_sq {s : Finset ι} {e : ι → X → ℂ}
    (hi : ∀ i j, Integrable (fun x => conj (e i x) * e j x) μ)
    (h : ∀ i ∈ s, ∀ j ∈ s, j ≠ i → ∫ x, conj (e i x) * e j x ∂μ = 0) :
    ∫ x, ‖∑ i ∈ s, e i x‖ ^ 2 ∂μ = ∑ i ∈ s, (∫ x, conj (e i x) * e i x ∂μ).re := by
  rw [← Complex.re_sum, ← Complex.ofReal_re (∫ _, _ ∂μ), ← integral_complex_ofReal]
  --> ⊢ (∫ (x : X), ↑(‖∑ i ∈ s, e i x‖ ^ 2) ∂μ).re = (∑ i ∈ s, ∫ (x : X), (starRingEnd ℂ) (e i x) * e i x ∂μ).re
  simp only [Complex.ofReal_pow, ← Complex.conj_mul', map_sum, sum_mul_sum]
  --> ⊢ (∫ (x : X), ∑ i ∈ s, ∑ j ∈ s, (starRingEnd ℂ) (e i x) * e j x ∂μ).re = …
  rw [integral_finsetSum _ fun i _ => integrable_finsetSum _ fun j _ => hi i j]
  --> ⊢ (∑ i ∈ s, ∫ (a : X), ∑ i_1 ∈ s, (starRingEnd ℂ) (e i a) * e i_1 a ∂μ).re = …
  exact congrArg _ (sum_congr rfl fun i m =>
    (integral_finsetSum _ fun j _ => hi i j).trans (sum_eq_single_of_mem i m (h i m)))

/-- Parseval's formula. -/
theorem mean_sum_sq [MetricSpace X] [OpensMeasurableSpace X] [IsCompactMeasure μ] [DecidableEq ι]
    {s : Finset ι} {e : ι → X → ℂ} (c : ι → ℂ)
    (h : ∀ i ∈ s, ∀ j ∈ s, ∫ x, conj (e i x) * e j x ∂μ = if i = j then 1 else 0)
    (he : ∀ i, Continuous (e i) := by fun_prop) :
    ∫ x, ‖∑ i ∈ s, c i * e i x‖ ^ 2 ∂μ = ∑ i ∈ s, ‖c i‖ ^ 2 := by
  refine (integral_sum_sq (fun _ _ => hasMean) fun i hi j hj ne => ?_).trans
      (sum_congr rfl fun i hi => ?_) <;>
    simp only [map_mul, mul_mul_mul_comm (conj (c _)), integral_const_mul]
  --> i : ι;  hi : i ∈ s;  j : ι;  hj : j ∈ s;  ne : j ≠ i
  --> ⊢ (starRingEnd ℂ) (c i) * c j * ∫ (a : X), (starRingEnd ℂ) (e i a) * e j a ∂μ = 0
  · simp [h i hi j hj, ne.symm]
  --> i : ι;  hi : i ∈ s
  --> ⊢ ((starRingEnd ℂ) (c i) * c i * ∫ (a : X), (starRingEnd ℂ) (e i a) * e i a ∂μ).re = ‖c i‖ ^ 2
  · rw [h i hi i hi]; /-> ⊢ ((starRingEnd ℂ) (c i) * c i * if i = i then 1 else 0).re = ‖c i‖ ^ 2 -/ simp [Complex.conj_mul', sq]

/-- The wave with the frequency `k`. -/
def turnWave (k : ℤ) (z : ℂ) : ℂ := .exp (k * I * z)

@[fun_prop]
theorem differentiable_turnWave (k : ℤ) : Differentiable ℂ (turnWave k) := by
  unfold turnWave; /-> ⊢ Differentiable ℂ fun z => Complex.exp (↑k * I * z) -/ fun_prop

@[fun_prop]
theorem continuous_turnWave (k : ℤ) : Continuous (turnWave k) :=
  (differentiable_turnWave k).continuous

theorem mean_waves_sq (s : Finset ℤ) (c : ℤ → ℂ) :
    ∫ φ, ‖∑ k ∈ s, c k * turnWave k φ‖ ^ 2 ∂𝕋 = ∑ k ∈ s, ‖c k‖ ^ 2 := by
  refine mean_sum_sq c fun i _ j _ => ?_
  --> i : ℤ;  x✝¹ : i ∈ s;  j : ℤ;  x✝ : j ∈ s
  --> ⊢ ∫ (x : ℝ), (starRingEnd ℂ) (turnWave i ↑x) * turnWave j ↑x ∂𝕋 = if i = j then 1 else 0
  have e (φ : ℝ) : conj (turnWave i φ) * turnWave j φ = .exp ((j - i : ℤ) * I * φ) := by
    simp [turnWave, ← Complex.exp_conj, ← Complex.exp_add]; /-> ⊢ Complex.exp (-(↑i * I * ↑φ) + ↑j * I * ↑φ) = Complex.exp ((↑j - ↑i) * I * ↑φ) -/ ring_nf
  simp only [e, mean_turn, integral_exp_int_mul, sub_eq_zero, eq_comm (a := j)]
  --> ⊢ ((2 * π)⁻¹ • if i = j then 2 * ↑π else 0) = if i = j then 1 else 0
  simp [-mul_inv_rev, pi_ne_zero]

/-- How much the mean square of a wave swells on the edges `± η`. -/
def swell (η : ℝ) (k : ℕ) : ℝ := cosh (2 * η * k)

theorem swell_pos (η : ℝ) (k : ℕ) : 0 < swell η k := cosh_pos _

theorem monotone_swell (η : ℝ) : Monotone (swell η) := fun _ _ h =>
  cosh_le_cosh.2 (by simp only [abs_mul, Nat.abs_cast]; /-> ⊢ |2| * |η| * ↑x✝¹ ≤ |2| * |η| * ↑x✝ -/ gcongr)

/-- Parseval's formula on the edges. -/
theorem edge_waves_sq (s : Finset ℤ) (c : ℤ → ℂ) :
    ∫ z, ‖∑ k ∈ s, c k * turnWave k z‖ ^ 2 ∂edgeMeasure η =
      ∑ k ∈ s, swell η k.natAbs * ‖c k‖ ^ 2 := by
  have e (k z w) : turnWave k (z + w) = turnWave k w * turnWave k z := by
    simp only [turnWave, ← Complex.exp_add]; /-> ⊢ Complex.exp (↑k * I * (z + w)) = Complex.exp (↑k * I * w + ↑k * I * z) -/ ring_nf
  rw [mean_edge]
  --> ⊢ (∫ (φ : ℝ), ‖∑ k ∈ s, c k * turnWave k (↑φ + ↑η * I)‖ ^ 2 ∂𝕋 + ∫ (φ : ℝ), ‖∑ k ∈ s, c k * turnWave k (↑φ + ↑(-η) * I)‖ ^ 2 ∂𝕋) / 2 = …
  simp only [e, ← mul_assoc, mean_waves_sq, ← sum_add_distrib, sum_div]
  --> ⊢ ∑ i ∈ s, (‖c i * turnWave i (↑η * I)‖ ^ 2 + ‖c i * turnWave i (↑(-η) * I)‖ ^ 2) / 2 = …
  refine sum_congr rfl fun k _ => ?_
  --> k : ℤ;  x✝ : k ∈ s
  --> ⊢ (‖c k * turnWave k (↑η * I)‖ ^ 2 + ‖c k * turnWave k (↑(-η) * I)‖ ^ 2) / 2 = swell η k.natAbs * ‖c k‖ ^ 2
  obtain ⟨k, rfl | rfl⟩ := k.eq_nat_or_neg <;>
    simp [turnWave, swell, cosh_eq, Complex.norm_exp, mul_pow, ← exp_nat_mul] <;> ring_nf

theorem norm_sin_sq (z : ℂ) : ‖z.sin‖ ^ 2 = sin z.re ^ 2 + sinh |z.im| ^ 2 := by
  rw [Complex.sin_eq, Complex.sq_norm, ← abs_sinh, sq_abs]
  --> ⊢ Complex.normSq (Complex.sin ↑z.re * Complex.cosh ↑z.im + Complex.cos ↑z.re * Complex.sinh ↑z.im * I) = sin z.re ^ 2 + sinh z.im ^ 2
  norm_cast
  --> ⊢ Complex.normSq (↑(sin z.re * cosh z.im) + ↑(cos z.re * sinh z.im) * I) = sin z.re ^ 2 + sinh z.im ^ 2
  rw [Complex.normSq_add_mul_I, mul_pow, mul_pow, cosh_sq, cos_sq']
  --> ⊢ sin z.re ^ 2 * (sinh z.im ^ 2 + 1) + (1 - sin z.re ^ 2) * sinh z.im ^ 2 = sin z.re ^ 2 + sinh z.im ^ 2
  ring

/-- The trigonometric polynomials of degree at most `L`. -/
def turnWaves (L : ℕ) : Submodule ℂ (ℂ → ℂ) := .span ℂ (turnWave '' {k | k.natAbs ≤ L})

theorem turnWave_mem (k : ℤ) (h : k.natAbs ≤ L := by simp) : turnWave k ∈ turnWaves L :=
  Submodule.subset_span ⟨k, h, rfl⟩

theorem one_mem_turnWaves (L : ℕ) : 1 ∈ turnWaves L := by
  convert turnWave_mem (L := L) 0; ext; /-> x✝ : ℂ  ⊢ 1 x✝ = turnWave 0 x✝ -/ simp [turnWave]

theorem mul_mem_turnWaves {f g : ℂ → ℂ} (hf : f ∈ turnWaves L) (hg : g ∈ turnWaves M) :
    f * g ∈ turnWaves (L + M) := by
  refine Submodule.span_mono ?_
    (Submodule.span_mul_span ℂ (A := ℂ → ℂ) _ _ ▸ Submodule.mul_mem_mul hf hg)
  --> ⊢ turnWave '' {k | k.natAbs ≤ L} * turnWave '' {k | k.natAbs ≤ M} ⊆ turnWave '' {k | k.natAbs ≤ L + M}
  rintro _ ⟨_, ⟨i, hi, rfl⟩, _, ⟨j, hj, rfl⟩, rfl⟩
  --> i : ℤ;  hi : i ∈ {k | k.natAbs ≤ L};  j : ℤ;  hj : j ∈ {k | k.natAbs ≤ M}
  --> ⊢ (fun x1 x2 => x1 * x2) (turnWave i) (turnWave j) ∈ turnWave '' {k | k.natAbs ≤ L + M}
  exact ⟨i + j, by grind, by ext; /-> x✝ : ℂ  ⊢ turnWave (i + j) x✝ = (fun x1 x2 => x1 * x2) (turnWave i) (turnWave j) x✝ -/ simp [turnWave, add_mul, Complex.exp_add]⟩

theorem cos_sin_mem_turnWaves : Complex.cos ∈ turnWaves 1 ∧ Complex.sin ∈ turnWaves 1 := by
  have h (a b : ℂ) := add_mem ((turnWaves 1).smul_mem a (turnWave_mem 1))
    ((turnWaves 1).smul_mem b (turnWave_mem (-1)))
  --> h : ∀ (a b : ℂ), a • turnWave 1 + b • turnWave (-1) ∈ turnWaves 1
  constructor <;> [convert h 2⁻¹ 2⁻¹; convert h (-I / 2) (I / 2)] <;> ext <;>
    simp [turnWave, Complex.cos, Complex.sin] <;> ring_nf

/-- **The mean square on the edges**, for nearly orthogonal terms of rising degrees. -/
theorem meanSq_edges_le {u : ℕ → ℂ → ℂ} (hu : ∀ l, u l ∈ turnWaves (l + 1))
    (h : ∀ s, ∫ φ, ‖∑ l ∈ s, u l φ‖ ^ 2 ∂𝕋 ≤ ∑ l ∈ s, E l) :
    ∫ z, ‖∑ l ∈ range L, u l z‖ ^ 2 ∂edgeMeasure η ≤ ∑ l ∈ range L, swell η (l + 1) * E l := by
  -- Pass to the Fourier coefficients, for which the edges are just a weight.
  choose c hc e using fun l => (Finsupp.mem_span_image_iff_linearCombination ℂ).1 (hu l)
  --> c : ℕ → ℤ →₀ ℂ;  hc : ∀ (l : ℕ), c l ∈ Finsupp.supported ℂ ℂ {k | k.natAbs ≤ l + 1}
  --> e : ∀ (l : ℕ), (Finsupp.linearCombination ℂ turnWave) (c l) = u l
  let S := (range L).biUnion fun l => (c l).support
  have expand (s) (hs : s ⊆ range L) (z) :
      ∑ l ∈ s, u l z = ∑ k ∈ S, (∑ l ∈ s, c l k) * turnWave k z := by
    simp only [sum_mul, sum_comm (s := S)]
    --> ⊢ ∑ l ∈ s, u l z = ∑ y ∈ s, ∑ x ∈ S, (c y) x * turnWave x z
    refine sum_congr rfl fun l hl => ?_
    --> l : ℕ;  hl : l ∈ s  ⊢ u l z = ∑ x ∈ S, (c l) x * turnWave x z
    rw [← e, Finsupp.linearCombination_apply_of_mem_supported ℂ (s := S)
      fun k hk => mem_biUnion.2 ⟨l, hs hl, hk⟩, Finset.sum_apply]
    --> ⊢ ∑ c_1 ∈ S, ((c l) c_1 • turnWave c_1) z = ∑ x ∈ S, (c l) x * turnWave x z
    rfl
  simp only [expand _ subset_rfl, edge_waves_sq]
  --> ⊢ ∑ k ∈ S, swell η k.natAbs * ‖∑ l ∈ range L, (c l) k‖ ^ 2 ≤ ∑ l ∈ range L, swell η (l + 1) * E l
  rw [← sum_coe_sort S, ← integral_count]
  --> ⊢ ∫ (x : ↥S), swell η (↑x).natAbs * ‖∑ l ∈ range L, (c l) ↑x‖ ^ 2 ∂Measure.count ≤ …
  refine integral_weight_le (monotone_swell η) (swell_pos η 0).le (fun _ => (swell_pos _ _).le)
    (fun k l ne => monotone_swell η (hc l (Finsupp.mem_support_iff.2 ne))) (fun _ => .of_finite)
    fun s hs => le_trans ?_ (h s)
  --> s : Finset ℕ;  hs : s ⊆ range L
  --> ⊢ ∫ (x : ↥S), ‖∑ j ∈ s, (c j) ↑x‖ ^ 2 ∂Measure.count ≤ ∫ (φ : ℝ), ‖∑ l ∈ s, u l ↑φ‖ ^ 2 ∂𝕋
  simp only [expand s hs, mean_waves_sq]
  --> ⊢ ∫ (x : ↥S), ‖∑ j ∈ s, (c j) ↑x‖ ^ 2 ∂Measure.count ≤ ∑ k ∈ S, ‖∑ l ∈ s, (c l) k‖ ^ 2
  rw [integral_count, ← sum_coe_sort S]

end Jellium.Sharp.Grid

end

end Jellium.Upper.Sharp.Quadrature.Waves

section Jellium.Upper.Sharp.Quadrature.Harmonics

/-!
# Spherical harmonics at complex angles

One norm, in which the degree `l` has the weight `cosh (2 η (l + 1))`, bounds the mean square of a
sum of harmonics at complex tilts, at complex azimuths, and at the nodes of a rule.

Here `f l` is a spherical harmonic of degree `l`, and a *tilt* is a polar angle. The orders `m` stay
orthogonal in all three cases, so we treat one at a time. The `l + 1` comes from the factor `sin θ`
in the error of a rule.

## Main statements

* `exists_tilt_le`, `exists_turn_le` and `sum_harmonics_sq_le`: these three bounds.
-/

open MeasureTheory Finset Real Jellium.Math
open Complex (I)
open scoped Shortcuts ComplexConjugate RealInnerProductSpace

noncomputable section

namespace Jellium.Sharp.Grid

variable {L l m : ℕ} {η Λ : ℝ} {t : Tilts}

/-- The associated Legendre function with the mean square 1, at a complex tilt. -/
def tiltWave (l m : ℕ) (θ : ℂ) : ℂ :=
  if m ≤ l then √(2 / gegenbauerNorm m (l - m)) * (θ.sin ^ m * gegenbauer m (l - m) θ.cos 1) else 0

/-- The associated Legendre function of degree `l` is a trigonometric polynomial of that degree. -/
theorem tiltWave_mem (l m : ℕ) : tiltWave l m ∈ turnWaves l := by
  have power (n : ℕ) : Complex.sin ^ n ∈ turnWaves n := n.rec (one_mem_turnWaves 0) fun n h =>
    mul_mem_turnWaves (L := n) (M := 1) h cos_sin_mem_turnWaves.2
  have poly (n : ℕ) : (fun θ : ℂ => gegenbauer m n θ.cos 1) ∈ turnWaves n := by
    refine n.twoStepInduction (one_mem_turnWaves 0) cos_sin_mem_turnWaves.1 fun n h h' => ?_
    --> h : (fun θ => gegenbauer m n (Complex.cos θ) 1) ∈ turnWaves n
    --> h' : (fun θ => gegenbauer m (n + 1) (Complex.cos θ) 1) ∈ turnWaves (n + 1)
    --> ⊢ (fun θ => gegenbauer m (n + 2) (Complex.cos θ) 1) ∈ turnWaves (n + 2)
    convert Submodule.smul_mem _ (n + 2 * m + 2 : ℂ)⁻¹ (sub_mem
      (Submodule.smul_mem _ (2 * n + 2 * m + 3 : ℂ) (mul_mem_turnWaves h' cos_sin_mem_turnWaves.1))
      (Submodule.smul_mem _ (n + 1 : ℂ) (mul_mem_turnWaves (M := 2) h (one_mem_turnWaves 2))))
    --> x✝ : ℂ
    --> ⊢ gegenbauer m (n + 2) (Complex.cos x✝) 1 = ((↑n + 2 * ↑m + 2)⁻¹ • ((2 * ↑n + 2 * ↑m + 3) • ((fun θ => gegenbauer m (n + 1) (Complex.cos θ) 1) * Complex.cos) - (↑n + 1) • ((fun θ => gegenbauer m n (Complex.cos θ) 1) * 1))) x✝
    simp [gegenbauer]; /-> ⊢ ((2 * ↑n + 2 * ↑m + 3) * Complex.cos x✝ * gegenbauer m (n + 1) (Complex.cos x✝) 1 - (↑n + 1) * gegenbauer m n (Complex.cos x✝) 1) / (↑n + 2 * ↑m + 2) = (↑n + 2 * ↑m + 2)⁻¹ * ((2 * ↑n + 2 * ↑m + 3) * (gegenbauer m (n + 1) (Complex.cos x✝) 1 * Complex.cos x✝) - (↑n + 1) * gegenbauer m n (Complex.cos x✝) 1) -/ ring
  unfold tiltWave
  --> ⊢ (fun θ => if m ≤ l then ↑√(2 / gegenbauerNorm m (l - m)) * (Complex.sin θ ^ m * gegenbauer m (l - m) (Complex.cos θ) 1) else 0) ∈ turnWaves l
  split_ifs with h
  --> h : m ≤ l  ⊢ (fun θ => …) ∈ turnWaves l
  · have := mul_mem_turnWaves (power m) (poly (l - m))
    --> this : (Complex.sin ^ m * fun θ => gegenbauer m (l - m) (Complex.cos θ) 1) ∈ turnWaves (m + (l - m))
    rw [Nat.add_sub_cancel' h] at this
    --> this : (Complex.sin ^ m * fun θ => gegenbauer m (l - m) (Complex.cos θ) 1) ∈ turnWaves l
    exact Submodule.smul_mem _ _ this
  --> h : ¬m ≤ l  ⊢ (fun θ => 0) ∈ turnWaves l
  · exact zero_mem _

@[fun_prop]
theorem differentiable_tiltWave (l m : ℕ) : Differentiable ℂ (tiltWave l m) :=
  Submodule.span_induction (p := fun f _ => Differentiable ℂ f) (by rintro _ ⟨_, _, rfl⟩; /-> w✝ : ℤ;  left✝ : w✝ ∈ {k | k.natAbs ≤ l}  ⊢ Differentiable ℂ (turnWave w✝) -/ fun_prop)
    differentiable_zero (fun _ _ _ _ => .add) (fun c _ _ h => h.const_smul c) (tiltWave_mem l m)

@[fun_prop]
theorem continuous_tiltWave (l m : ℕ) : Continuous (tiltWave l m) :=
  (differentiable_tiltWave l m).continuous

theorem tiltWave_ofReal (θ : ℝ) :
    tiltWave l m θ =
      (if m ≤ l then √(2 / gegenbauerNorm m (l - m)) * (sin θ ^ m * gegenbauer m (l - m) (cos θ) 1)
        else 0 : ℝ) := by
  unfold tiltWave; /-> ⊢ (if m ≤ l then ↑√(2 / gegenbauerNorm m (l - m)) * (Complex.sin ↑θ ^ m * gegenbauer m (l - m) (Complex.cos ↑θ) 1) else 0) = … -/ split <;> simp [ofReal_gegenbauer]

/-- A combination of the associated Legendre functions with the degrees in `s`, all of the order
`m`. -/
def tiltSum (s : Finset ℕ) (m : ℕ) (a : ℕ → ℂ) (θ : ℂ) : ℂ := ∑ l ∈ s, a l * tiltWave l m θ

section Order

variable (s : Finset ℕ) (m) (a : ℕ → ℂ)

@[fun_prop]
theorem differentiable_tiltSum : Differentiable ℂ (tiltSum s m a) := by unfold tiltSum; /-> ⊢ Differentiable ℂ fun θ => ∑ l ∈ s, a l * tiltWave l m θ -/ fun_prop

@[fun_prop]
theorem continuous_tiltSum : Continuous (tiltSum s m a) := (differentiable_tiltSum m s a).continuous

theorem norm_tiltSum_neg (θ : ℂ) : ‖tiltSum s m a (-θ)‖ = ‖tiltSum s m a θ‖ := by
  have e (l : ℕ) : tiltWave l m (-θ) = tiltWave l m θ * (-1) ^ m := by
    simp only [tiltWave, Complex.sin_neg, Complex.cos_neg]; /-> ⊢ (if m ≤ l then ↑√(2 / gegenbauerNorm m (l - m)) * ((-Complex.sin θ) ^ m * gegenbauer m (l - m) (Complex.cos θ) 1) else 0) = (if m ≤ l then ↑√(2 / gegenbauerNorm m (l - m)) * (Complex.sin θ ^ m * gegenbauer m (l - m) (Complex.cos θ) 1) else 0) * (-1) ^ m -/ split <;> ring
  simp [tiltSum, e, ← mul_assoc, ← sum_mul]

/-- The functions of one order are orthonormal, or zero. -/
theorem mean_tiltSum_sq_le :
    ∫ c, ‖tiltSum s m a (arccos c)‖ ^ 2 ∂heightMeasure ≤ ∑ l ∈ s, ‖a l‖ ^ 2 := by
  have e (θ) : tiltSum s m a θ = ∑ l ∈ s with m ≤ l, a l * tiltWave l m θ := by
    simp +contextual [tiltSum, sum_filter, tiltWave]
  simp only [e]
  --> ⊢ ∫ (c : ℝ), ‖∑ l ∈ s with m ≤ l, a l * tiltWave l m ↑(arccos c)‖ ^ 2 ∂heightMeasure ≤ ∑ l ∈ s, ‖a l‖ ^ 2
  refine (mean_sum_sq a fun l hl k hk => ?_).trans_le
    (sum_le_sum_of_subset_of_nonneg (filter_subset _ _) fun _ _ _ => sq_nonneg _)
  --> l : ℕ;  hl : l ∈ {l ∈ s | m ≤ l};  k : ℕ;  hk : k ∈ {l ∈ s | m ≤ l}
  --> ⊢ ∫ (x : ℝ), (starRingEnd ℂ) (tiltWave l m ↑(arccos x)) * tiltWave k m ↑(arccos x) ∂heightMeasure = if l = k then 1 else 0
  rw [mem_filter] at hl hk
  --> hl : l ∈ s ∧ m ≤ l;  hk : k ∈ s ∧ m ≤ k
  trans ∫ c, ((√2 ^ 2 * (assocLegendre l m c * assocLegendre k m c) : ℝ) : ℂ) ∂heightMeasure
  --> ⊢ … = ∫ (c : ℝ), ↑(√2 ^ 2 * (assocLegendre l m c * assocLegendre k m c)) ∂heightMeasure
  · refine integral_congr_ae (ae_height.mono fun c h => ?_)
    --> c : ℝ;  h : c ∈ Set.Icc (-1) 1  ⊢ (fun x => …) c = (fun c => …) c
    simp only [tiltWave_ofReal, hl.2, hk.2, ↓reduceIte, Complex.conj_ofReal, sin_arccos,
      cos_arccos h.1 h.2, assocLegendre, sqrt_div zero_le_two]
    --> ⊢ ↑(√2 / √(gegenbauerNorm m (l - m)) * (√(1 - c ^ 2) ^ m * gegenbauer m (l - m) c 1)) * ↑(√2 / √(gegenbauerNorm m (k - m)) * (√(1 - c ^ 2) ^ m * gegenbauer m (k - m) c 1)) = ↑(√2 ^ 2 * (√(1 - c ^ 2) ^ m * gegenbauer m (l - m) c 1 / √(gegenbauerNorm m (l - m)) * (√(1 - c ^ 2) ^ m * gegenbauer m (k - m) c 1 / √(gegenbauerNorm m (k - m)))))
    push_cast; /-> ⊢ ↑√2 / ↑√(gegenbauerNorm m (l - m)) * (↑√(1 - c ^ 2) ^ m * ↑(gegenbauer m (l - m) c 1)) * (↑√2 / ↑√(gegenbauerNorm m (k - m)) * (↑√(1 - c ^ 2) ^ m * ↑(gegenbauer m (k - m) c 1))) = ↑√2 ^ 2 * (↑√(1 - c ^ 2) ^ m * ↑(gegenbauer m (l - m) c 1) / ↑√(gegenbauerNorm m (l - m)) * (↑√(1 - c ^ 2) ^ m * ↑(gegenbauer m (k - m) c 1) / ↑√(gegenbauerNorm m (k - m)))) -/ ring
  --> ⊢ ∫ (c : ℝ), ↑(√2 ^ 2 * (assocLegendre l m c * assocLegendre k m c)) ∂heightMeasure = if l = k then 1 else 0
  · rw [integral_complex_ofReal, mean_height]
    --> ⊢ ↑(2⁻¹ • ∫ (c : ℝ) in -1..1, √2 ^ 2 * (assocLegendre l m c * assocLegendre k m c)) = if l = k then 1 else 0
    simp [integral_assocLegendre_mul hl.2 hk.2, apply_ite]

/-- The mean square of one order at complex tilts. With the factor `sin θ`, its terms are
trigonometric polynomials that are nearly orthogonal. -/
theorem edge_tiltSum_sq_le :
    ∫ z, ‖z.sin * tiltSum (range L) m a z‖ ^ 2 ∂edgeMeasure η ≤
      2 / π * ∑ l ∈ range L, swell η (l + 1) * ‖a l‖ ^ 2 := by
  simp only [tiltSum, mul_comm (Complex.sin _), sum_mul, mul_sum, mul_left_comm (2 / π)]
  --> ⊢ ∫ (z : ℂ), ‖∑ i ∈ range L, a i * tiltWave i m z * Complex.sin z‖ ^ 2 ∂edgeMeasure η ≤ ∑ x ∈ range L, swell η (x + 1) * (2 / π * ‖a x‖ ^ 2)
  refine meanSq_edges_le (fun l =>
      mul_mem_turnWaves (Submodule.smul_mem _ (a l) (tiltWave_mem l m)) cos_sin_mem_turnWaves.2)
    fun s => ?_
  --> s : Finset ℕ
  --> ⊢ ∫ (φ : ℝ), ‖∑ l ∈ s, a l * tiltWave l m ↑φ * Complex.sin ↑φ‖ ^ 2 ∂𝕋 ≤ ∑ l ∈ s, 2 / π * ‖a l‖ ^ 2
  simp only [← sum_mul, ← mul_sum, ← tiltSum.eq_1]
  -- They are orthogonal for the weight `sin θ`, which is at least our weight `sin² θ`.
  --> ⊢ ∫ (φ : ℝ), ‖tiltSum s m a ↑φ * Complex.sin ↑φ‖ ^ 2 ∂𝕋 ≤ 2 / π * ∑ i ∈ s, ‖a i‖ ^ 2
  grw [← mean_tiltSum_sq_le m, mean_tilt (f := (‖tiltSum s m a ·‖ ^ 2)) (by fun_prop),
    mean_turn_half (by fun_prop)]
  --> ⊢ (2 * π)⁻¹ • ∫ (φ : ℝ) in 0..π, ‖tiltSum s m a ↑(-φ) * Complex.sin ↑(-φ)‖ ^ 2 + … ≤ 2 / π * 2⁻¹ • ∫ (θ : ℝ) in 0..π, sin θ • ‖tiltSum s m a ↑θ‖ ^ 2
  simp only [smul_eq_mul, intervalIntegral.integral_of_le pi_pos.le, ← integral_const_mul]
  --> ⊢ ∫ (a_1 : ℝ) in Set.Ioc 0 π, (2 * π)⁻¹ * (‖tiltSum s m a ↑(-a_1) * Complex.sin ↑(-a_1)‖ ^ 2 + ‖tiltSum s m a ↑a_1 * Complex.sin ↑a_1‖ ^ 2) ∂volume ≤ ∫ (a_1 : ℝ) in Set.Ioc 0 π, 2 / π * (2⁻¹ * (sin a_1 * ‖tiltSum s m a ↑a_1‖ ^ 2)) ∂volume
  refine setIntegral_mono_on hasMean hasMean measurableSet_Ioc fun θ h => ?_
  --> θ : ℝ;  h : θ ∈ Set.Ioc 0 π
  --> ⊢ (2 * π)⁻¹ * (‖tiltSum s m a ↑(-θ) * Complex.sin ↑(-θ)‖ ^ 2 + ‖tiltSum s m a ↑θ * Complex.sin ↑θ‖ ^ 2) ≤ 2 / π * (2⁻¹ * (sin θ * ‖tiltSum s m a ↑θ‖ ^ 2))
  have pos := sin_nonneg_of_nonneg_of_le_pi h.1.le h.2
  --> pos : 0 ≤ sin θ
  simp only [Complex.ofReal_neg, norm_mul, norm_tiltSum_neg, Complex.sin_neg, norm_neg]
  --> ⊢ (2 * π)⁻¹ * ((‖tiltSum s m a ↑θ‖ * ‖Complex.sin ↑θ‖) ^ 2 + (‖tiltSum s m a ↑θ‖ * ‖Complex.sin ↑θ‖) ^ 2) ≤ …
  rw [← Complex.ofReal_sin, Complex.norm_of_nonneg pos]
  --> ⊢ (2 * π)⁻¹ * ((‖tiltSum s m a ↑θ‖ * sin θ) ^ 2 + (‖tiltSum s m a ↑θ‖ * sin θ) ^ 2) ≤ …
  linear_combination (π⁻¹ * ‖tiltSum s m a θ‖ ^ 2 * sin θ) * sin_le_one θ

/-- The mean square of one order at the nodes of a rule. We apply the rule to the square itself, to
compare its sum with its mean. -/
theorem sum_tiltSum_sq_le (ht : t.IsProper) (hη : 0 < η) :
    ∑ i ∈ range t.size, t.share i * ‖tiltSum (range L) m a (t.angle i)‖ ^ 2 ≤
      ∑ l ∈ range L, (1 + t.defect η / sinh η * (2 / π) * swell η (l + 1)) * ‖a l‖ ^ 2 := by
  let f := tiltSum (range L) m a
  let g := tiltSum (range L) m fun l => conj (a l)
  have real (θ : ℝ) : g θ * f θ = (‖f θ‖ ^ 2 : ℝ) := by
    simp only [Complex.ofReal_pow, ← Complex.conj_mul', f, g, tiltSum, tiltWave_ofReal, map_sum,
      map_mul, Complex.conj_ofReal]
  have key := norm_tilt_rule_le (f := fun z => g z * f z) (by fun_prop)
    (fun θ => by simp only [f, g, tiltSum, tiltWave_ofReal, sin_add_two_pi, cos_add_two_pi])
    (fun θ => by rw [real, real, Complex.ofReal_neg, norm_tiltSum_neg]) hη ht
  --> key : ‖∫ (c : ℝ), g ↑(arccos c) * f ↑(arccos c) ∂heightMeasure - ∑ i ∈ range t.size, ↑(t.share i) * (g ↑(t.angle i) * f ↑(t.angle i))‖ ≤ t.defect η * ∫ (z : ℂ), ‖Complex.sin z * (g z * f z)‖ ∂edgeMeasure η
  simp only [real, integral_complex_ofReal] at key
  --> key : ‖↑(∫ (x : ℝ), ‖f ↑(arccos x)‖ ^ 2 ∂heightMeasure) - ∑ x ∈ range t.size, ↑(t.share x) * ↑(‖f ↑(t.angle x)‖ ^ 2)‖ ≤ …
  norm_cast at key
  -- On the edges `|sin z| ≥ sinh η`, so we can give each factor its own sine.
  --> key : ‖∫ (x : ℝ), ‖f ↑(arccos x)‖ ^ 2 ∂heightMeasure - ∑ i ∈ range t.size, t.share i * ‖f ↑(t.angle i)‖ ^ 2‖ ≤ …
  have edge : ∫ z, ‖z.sin * (g z * f z)‖ ∂edgeMeasure η ≤
      ∫ z, (‖z.sin * g z‖ ^ 2 + ‖z.sin * f z‖ ^ 2) / (2 * sinh η) ∂edgeMeasure η := by
    refine integral_mono_ae hasMean hasMean (ae_edge.mono fun z h => ?_)
    --> z : ℂ;  h : |z.re| ≤ π ∧ |z.im| = |η|  ⊢ (fun z => ‖Complex.sin z * (g z * f z)‖) z ≤ (fun z => …) z
    have : sinh η ≤ ‖z.sin‖ :=
      le_of_sq_le_sq (by simp [norm_sin_sq, h.2, abs_of_pos hη, sq_nonneg]) (norm_nonneg _)
    dsimp only
    --> ⊢ ‖Complex.sin z * (g z * f z)‖ ≤ (‖Complex.sin z * g z‖ ^ 2 + ‖Complex.sin z * f z‖ ^ 2) / (2 * sinh η)
    grw [le_div_iff₀ (by positivity), this, ← two_mul_le_add_sq]
    --> ⊢ ‖Complex.sin z * (g z * f z)‖ * (2 * ‖Complex.sin z‖) ≤ 2 * ‖Complex.sin z * g z‖ * ‖Complex.sin z * f z‖
    simp only [norm_mul]; /-> ⊢ ‖Complex.sin z‖ * (‖g z‖ * ‖f z‖) * (2 * ‖Complex.sin z‖) ≤ 2 * (‖Complex.sin z‖ * ‖g z‖) * (‖Complex.sin z‖ * ‖f z‖) -/ linarith
  have := t.defect_nonneg hη
  --> this : 0 ≤ t.defect η
  grw [edge, integral_div, integral_add hasMean hasMean, edge_tiltSum_sq_le,
    edge_tiltSum_sq_le] at key
  --> key : … ≤ t.defect η * ((2 / π * ∑ l ∈ range L, swell η (l + 1) * ‖(starRingEnd ℂ) (a l)‖ ^ 2 + 2 / π * ∑ l ∈ range L, swell η (l + 1) * ‖a l‖ ^ 2) / (2 * sinh η))
  simp only [Complex.norm_conj, add_mul, one_mul, sum_add_distrib, mul_assoc, ← mul_sum] at key ⊢
  --> key : … ≤ t.defect η * ((2 / π * ∑ x ∈ range L, swell η (x + 1) * ‖a x‖ ^ 2 + 2 / π * ∑ x ∈ range L, swell η (x + 1) * ‖a x‖ ^ 2) / (2 * sinh η))
  --> ⊢ … ≤ ∑ x ∈ range L, ‖a x‖ ^ 2 + t.defect η / sinh η * (2 / π * ∑ i ∈ range L, swell η (i + 1) * ‖a i‖ ^ 2)
  linear_combination (abs_le.1 key).1 + mean_tiltSum_sq_le m (range L) a

end Order

/-! ### All orders together -/

/-- `F` is an entire function of the tilt and the azimuth, which continues `f`. -/
structure Continues (f : Dir → ℂ) (F : ℂ → ℂ → ℂ) : Prop where
  entire : Differentiable ℂ fun p : ℂ × ℂ => F p.1 p.2
  eq (θ φ : ℝ) : F θ φ = f (polarDir θ φ)

/-- The spherical harmonics of degree `l`. -/
def harmonics (l : ℕ) : Submodule ℂ (Dir → ℂ) :=
  .span ℂ ((fun k (n : Dir) => √(4 * π) * solidY l k n) '' Icc (-l : ℤ) l)

/-- A mixture of Legendre polynomials of degree `l`, with any axes, is a spherical harmonic. This is
the addition theorem. -/
theorem mean_zonal_mem {g : Dir → ℂ} (hg : Continuous g := by fun_prop) :
    (fun n : Dir => ∫ ω, g ω * zonal l ⟪ω.1, n⟫ ∂𝕊) ∈ harmonics l := by
  refine (Submodule.mem_span_image_finset_iff_exists_fun' ℂ).2 ⟨fun k =>
      ∫ ω, g ω * (√(2 * l + 1) * (4 * π) / (2 * l + 1) / √(4 * π) : ℝ) * conj (solidY l k ω) ∂𝕊,
    funext fun n => ?_⟩
  --> n : Dir
  --> ⊢ (∑ i ∈ Icc (-↑l) ↑l, (fun k => ∫ (ω : Dir), g ω * ↑(√(2 * ↑l + 1) * (4 * π) / (2 * ↑l + 1) / √(4 * π)) * (starRingEnd ℂ) (solidY l k ↑ω) ∂𝕊) i • fun n => ↑√(4 * π) * solidY l i ↑n) n = …
  simp only [Finset.sum_apply, Pi.smul_apply, smul_eq_mul, ← integral_mul_const]
  --> ⊢ ∑ x ∈ Icc (-↑l) ↑l, ∫ (a : Dir), g a * … * (starRingEnd ℂ) (solidY l x ↑a) * (↑√(4 * π) * solidY l x ↑n) ∂𝕊 = …
  rw [← integral_finsetSum _ fun _ _ => hasMean]
  --> ⊢ ∫ (a : Dir), ∑ i ∈ Icc (-↑l) ↑l, … * (starRingEnd ℂ) (solidY l i ↑a) * (↑√(4 * π) * solidY l i ↑n) ∂𝕊 = …
  congr with ω
  --> ω : Dir
  --> ⊢ ∑ i ∈ Icc (-↑l) ↑l, g ω * … * (starRingEnd ℂ) (solidY l i ↑ω) * (↑√(4 * π) * solidY l i ↑n) = g ω * ↑(zonal l ⟪↑ω, ↑n⟫)
  simp only [mul_assoc, mul_left_comm (conj _), ← mul_sum, sum_conj_solidY_mul l ω.norm n.norm]
  --> ⊢ g ω * (… * (↑√(4 * π) * ↑((2 * ↑l + 1) / (4 * π) * legendre l ⟪↑ω, ↑n⟫))) = g ω * ↑(zonal l ⟪↑ω, ↑n⟫)
  simp only [← Complex.ofReal_mul, zonal]
  --> ⊢ g ω * ↑(… / √(4 * π) * (√(4 * π) * …)) = g ω * ↑(√(2 * ↑l + 1) * legendre l ⟪↑ω, ↑n⟫)
  congr 2; /-> ⊢ … * … = √(2 * ↑l + 1) * legendre l ⟪↑ω, ↑n⟫ -/ field

/-- A spherical harmonic is a function of the tilt, times a wave in the azimuth. -/
theorem solidY_polarDir {k : ℤ} (h : k.natAbs ≤ l) (θ φ : ℝ) :
    √(4 * π) * solidY l k (polarDir θ φ) = tiltWave l k.natAbs θ * turnWave k φ := by
  have e : turnWave k φ = (cos φ + (if 0 ≤ k then 1 else -1 : ℝ) * sin φ * I) ^ k.natAbs := by
    trans Complex.exp ((if 0 ≤ k then φ else -φ : ℝ) * I) ^ k.natAbs
    --> ⊢ turnWave k ↑φ = Complex.exp (↑(if 0 ≤ k then φ else -φ) * I) ^ k.natAbs
    · rw [← Complex.exp_nat_mul, turnWave, Nat.cast_natAbs]
      --> ⊢ Complex.exp (↑k * I * ↑φ) = Complex.exp (↑|k| * (↑(if 0 ≤ k then φ else -φ) * I))
      split_ifs with h <;> [rw [abs_of_nonneg h]; rw [abs_of_neg (not_le.1 h)]] <;>
        push_cast <;> ring_nf
    --> ⊢ Complex.exp (↑(if 0 ≤ k then φ else -φ) * I) ^ k.natAbs = …
    · rw [Complex.exp_mul_I]; /-> ⊢ (Complex.cos ↑(if 0 ≤ k then φ else -φ) + Complex.sin ↑(if 0 ≤ k then φ else -φ) * I) ^ k.natAbs = … -/ split <;> simp
  have : (√(2 * π) : ℂ) ≠ 0 := Complex.ofReal_ne_zero.2 (by positivity)
  rw [solidY, Dir.norm, tiltWave_ofReal, ite_eq_left h, e, sqrt_div zero_le_two,
    show 4 * π = 2 * (2 * π) by ring, sqrt_mul zero_le_two]
  simp only [polarDir, Matrix.cons_val, Complex.ofReal_mul, Complex.ofReal_div, Complex.ofReal_pow,
    one_pow, mul_left_comm _ (sin θ : ℂ), mul_assoc (sin θ : ℂ), ← mul_add, mul_pow]
  --> ⊢ ↑√2 * ↑√(2 * π) * (↑(sin θ) ^ k.natAbs * (↑(cos φ) + ↑(if 0 ≤ k then 1 else -1) * ↑(sin φ) * I) ^ k.natAbs * ↑(gegenbauer k.natAbs (l - k.natAbs) (cos θ) 1) / (↑√(gegenbauerNorm k.natAbs (l - k.natAbs)) * ↑√(2 * π))) = ↑√2 / ↑√(gegenbauerNorm k.natAbs (l - k.natAbs)) * (↑(sin θ) ^ k.natAbs * ↑(gegenbauer k.natAbs (l - k.natAbs) (cos θ) 1)) * (↑(cos φ) + ↑(if 0 ≤ k then 1 else -1) * ↑(sin φ) * I) ^ k.natAbs
  field_simp

/-- A sum of harmonics at complex angles, order by order. -/
def harmonicSum (L : ℕ) (a : ℕ → ℤ → ℂ) (θ φ : ℂ) : ℂ :=
  ∑ k ∈ Icc (-L : ℤ) L, tiltSum (range L) k.natAbs (a · k) θ * turnWave k φ

variable {f : ℕ → Dir → ℂ} (hf : ∀ l, f l ∈ harmonics l)
include hf

/-- The coefficients of a sum of harmonics, and its norm for any weights of the degrees. -/
theorem exists_harmonicSum (L : ℕ) :
    ∃ a, Continues (∑ l ∈ range L, f l ·) (harmonicSum L a) ∧
      ∀ γ : ℕ → ℝ, ∑ l ∈ range L, γ l * ∫ n, ‖f l n‖ ^ 2 ∂𝕊 =
        ∑ k ∈ Icc (-L : ℤ) L, ∑ l ∈ range L, γ l * ‖a l k‖ ^ 2 := by
  choose a e using fun l => (Submodule.mem_span_image_finset_iff_exists_fun' ℂ).1 (hf l)
  --> a : ℕ → ℤ → ℂ;  e : ∀ (l : ℕ), (∑ i ∈ Icc (-↑l) ↑l, a l i • fun n => ↑√(4 * π) * solidY l i ↑n) = f l
  have sub (l) (h : l ∈ range L) : Icc (-L : ℤ) L ∩ Icc (-l : ℤ) l = Icc (-l : ℤ) l := by grind
  refine ⟨fun l k => if k ∈ Icc (-l : ℤ) l then a l k else 0,
      ⟨by unfold harmonicSum; fun_prop, fun θ φ => ?_⟩, fun γ => ?_⟩ <;>
    simp only [harmonicSum, tiltSum, sum_mul, sum_comm (t := range L), ← e, Finset.sum_apply,
      Pi.smul_apply, smul_eq_mul] <;>
    refine sum_congr rfl fun l hl => ?_
  --> θ φ : ℝ;  l : ℕ;  hl : l ∈ range L
  --> ⊢ ∑ x ∈ Icc (-↑L) ↑L, (if x ∈ Icc (-↑l) ↑l then a l x else 0) * tiltWave l x.natAbs ↑θ * turnWave x ↑φ = ∑ x ∈ Icc (-↑l) ↑l, a l x * (↑√(4 * π) * solidY l x ↑(polarDir θ φ))
  · simp only [ite_mul, zero_mul, sum_ite_mem, sub l hl]
    --> ⊢ ∑ x ∈ Icc (-↑l) ↑l, a l x * tiltWave l x.natAbs ↑θ * turnWave x ↑φ = …
    exact sum_congr rfl fun k hk => by rw [solidY_polarDir (by grind), mul_assoc]
  --> γ : ℕ → ℝ;  l : ℕ;  hl : l ∈ range L
  --> ⊢ γ l * ∫ (n : Dir), ‖∑ x ∈ Icc (-↑l) ↑l, a l x * (↑√(4 * π) * solidY l x ↑n)‖ ^ 2 ∂𝕊 = ∑ x ∈ Icc (-↑L) ↑L, γ l * ‖if x ∈ Icc (-↑l) ↑l then a l x else 0‖ ^ 2
  · rw [mean_sum_sq _ fun i hi j hj => ?_]
    --> ⊢ γ l * ∑ i ∈ Icc (-↑l) ↑l, ‖a l i‖ ^ 2 = ∑ x ∈ Icc (-↑L) ↑L, γ l * ‖if x ∈ Icc (-↑l) ↑l then a l x else 0‖ ^ 2
    · simp [apply_ite, -mem_Icc, sub l hl, mul_sum]
    --> i : ℤ;  hi : i ∈ Icc (-↑l) ↑l;  j : ℤ;  hj : j ∈ Icc (-↑l) ↑l
    --> ⊢ ∫ (x : Dir), (starRingEnd ℂ) (↑√(4 * π) * solidY l i ↑x) * (↑√(4 * π) * solidY l j ↑x) ∂𝕊 = if i = j then 1 else 0
    simp only [map_mul, Complex.conj_ofReal, mul_mul_mul_comm (√_ : ℂ), integral_const_mul]
    --> ⊢ ↑√(4 * π) * ↑√(4 * π) * ∫ (a : Dir), (starRingEnd ℂ) (solidY l i ↑a) * solidY l j ↑a ∂𝕊 = if i = j then 1 else 0
    rw [integral_dir fun n => conj (solidY l i n) * solidY l j n,
      integral_conj_solidY_mul (by grind) (by grind), ← Complex.ofReal_mul,
      mul_self_sqrt (by positivity)]
    --> ⊢ (↑(4 * π) * (4 * π)⁻¹ • if l = l ∧ i = j then 1 else 0) = if i = j then 1 else 0
    simp [-mul_inv_rev, pi_ne_zero]

/-- Different degrees are orthogonal. -/
theorem mean_harmonics_sq_le (L : ℕ) (hc : ∀ l, Continuous (f l)) :
    ∫ n, ‖∑ l ∈ range L, f l n‖ ^ 2 ∂𝕊 ≤ ∑ l ∈ range L, 1 * ∫ n, ‖f l n‖ ^ 2 ∂𝕊 := by
  obtain ⟨a, c, e⟩ := exists_harmonicSum hf L
  --> a : ℕ → ℤ → ℂ;  c : Continues (fun x => ∑ l ∈ range L, f l x) (harmonicSum L a)
  --> e : ∀ (γ : ℕ → ℝ), ∑ l ∈ range L, γ l * ∫ (n : Dir), ‖f l n‖ ^ 2 ∂𝕊 = ∑ k ∈ Icc (-↑L) ↑L, ∑ l ∈ range L, γ l * ‖a l k‖ ^ 2
  rw [e, mean_dir hasMean]
  --> ⊢ ∫ (c : ℝ), ∫ (φ : ℝ), ‖∑ l ∈ range L, f l (polarDir (arccos c) φ)‖ ^ 2 ∂𝕋 ∂heightMeasure ≤ ∑ k ∈ Icc (-↑L) ↑L, ∑ l ∈ range L, 1 * ‖a l k‖ ^ 2
  simp only [← c.eq, harmonicSum, mean_waves_sq, one_mul]
  --> ⊢ ∫ (c : ℝ), ∑ k ∈ Icc (-↑L) ↑L, ‖tiltSum (range L) k.natAbs (fun x => a x k) ↑(arccos c)‖ ^ 2 ∂heightMeasure ≤ ∑ x ∈ Icc (-↑L) ↑L, ∑ x_1 ∈ range L, ‖a x_1 x‖ ^ 2
  rw [integral_finsetSum _ fun _ _ => hasMean]
  --> ⊢ ∑ i ∈ Icc (-↑L) ↑L, ∫ (a_1 : ℝ), ‖tiltSum (range L) i.natAbs (fun x => a x i) ↑(arccos a_1)‖ ^ 2 ∂heightMeasure ≤ …
  exact sum_le_sum fun k _ => mean_tiltSum_sq_le _ _ _

/-- **The mean square at the nodes of a rule.** -/
theorem sum_harmonics_sq_le (ht : t.IsProper) (hη : 0 < η) :
    ∑ i ∈ range t.size, t.share i * ∫ φ, ‖∑ l ∈ range L, f l (polarDir (t.angle i) φ)‖ ^ 2 ∂𝕋 ≤
      ∑ l ∈ range L,
        (1 + t.defect η / sinh η * (2 / π) * swell η (l + 1)) * ∫ n, ‖f l n‖ ^ 2 ∂𝕊 := by
  obtain ⟨a, c, e⟩ := exists_harmonicSum hf L
  --> a : ℕ → ℤ → ℂ;  c : Continues (fun x => ∑ l ∈ range L, f l x) (harmonicSum L a)
  --> e : ∀ (γ : ℕ → ℝ), ∑ l ∈ range L, γ l * ∫ (n : Dir), ‖f l n‖ ^ 2 ∂𝕊 = ∑ k ∈ Icc (-↑L) ↑L, ∑ l ∈ range L, γ l * ‖a l k‖ ^ 2
  simp only [e, ← c.eq, harmonicSum, mean_waves_sq, mul_sum]
  --> ⊢ ∑ x ∈ range t.size, ∑ i ∈ Icc (-↑L) ↑L, t.share x * ‖tiltSum (range L) i.natAbs (fun x => a x i) ↑(t.angle x)‖ ^ 2 ≤ ∑ k ∈ Icc (-↑L) ↑L, ∑ l ∈ range L, … * ‖a l k‖ ^ 2
  exact sum_comm.trans_le (sum_le_sum fun k _ => sum_tiltSum_sq_le _ _ ht hη)

/-- **The mean square at complex tilts**, with any imaginary part `ζ` up to `η`. -/
theorem exists_tilt_le (L : ℕ) {ζ : ℝ} (pos : 0 ≤ ζ) (le : ζ ≤ η) :
    ∃ F, Continues (∑ l ∈ range L, f l ·) F ∧
      ∫ z, ∫ φ, ‖z.sin * F z φ‖ ^ 2 ∂𝕋 ∂edgeMeasure ζ ≤
        2 / π * ∑ l ∈ range L, swell η (l + 1) * ∫ n, ‖f l n‖ ^ 2 ∂𝕊 := by
  obtain ⟨a, c, e⟩ := exists_harmonicSum hf L
  --> a : ℕ → ℤ → ℂ;  c : Continues (fun x => ∑ l ∈ range L, f l x) (harmonicSum L a)
  --> e : ∀ (γ : ℕ → ℝ), ∑ l ∈ range L, γ l * ∫ (n : Dir), ‖f l n‖ ^ 2 ∂𝕊 = ∑ k ∈ Icc (-↑L) ↑L, ∑ l ∈ range L, γ l * ‖a l k‖ ^ 2
  refine ⟨_, c, ?_⟩
  --> ⊢ ∫ (z : ℂ), ∫ (φ : ℝ), ‖Complex.sin z * harmonicSum L a z ↑φ‖ ^ 2 ∂𝕋 ∂edgeMeasure ζ ≤ …
  simp only [e, harmonicSum, mul_sum (Icc _ _), ← mul_assoc, mean_waves_sq]
  --> ⊢ ∫ (z : ℂ), ∑ k ∈ Icc (-↑L) ↑L, ‖Complex.sin z * tiltSum (range L) k.natAbs (fun x => a x k) z‖ ^ 2 ∂edgeMeasure ζ ≤ ∑ i ∈ Icc (-↑L) ↑L, 2 / π * ∑ l ∈ range L, swell η (l + 1) * ‖a l i‖ ^ 2
  rw [integral_finsetSum _ fun _ _ => hasMean]
  --> ⊢ ∑ i ∈ Icc (-↑L) ↑L, ∫ (a_1 : ℂ), ‖Complex.sin a_1 * tiltSum (range L) i.natAbs (fun x => a x i) a_1‖ ^ 2 ∂edgeMeasure ζ ≤ …
  refine sum_le_sum fun k _ => (edge_tiltSum_sq_le _ _).trans ?_
  --> k : ℤ;  x✝ : k ∈ Icc (-↑L) ↑L
  --> ⊢ 2 / π * ∑ l ∈ range L, swell ζ (l + 1) * ‖a l k‖ ^ 2 ≤ 2 / π * ∑ l ∈ range L, swell η (l + 1) * ‖a l k‖ ^ 2
  gcongr
  --> l : ℕ;  a✝ : l ∈ range L  ⊢ swell ζ (l + 1) ≤ swell η (l + 1)
  exact cosh_le_cosh.2 (abs_le_abs_of_nonneg (by positivity) (by gcongr))

/-- **The mean square at complex azimuths**, with the imaginary parts `ζ i` on the rings of a rule.
For each order, we bound this quadratic form by its trace. -/
theorem exists_turn_le (ht : t.IsProper) {ζ : ℕ → ℝ}
    (hΛ : ∀ m ≤ L, ∑ i ∈ range t.size, t.share i *
      (swell (ζ i) m * ∑ l ∈ range L, ‖tiltWave l m (t.angle i)‖ ^ 2 / swell η (l + 1)) ≤ Λ) :
    ∃ F, Continues (∑ l ∈ range L, f l ·) F ∧
      ∑ i ∈ range t.size, t.share i * ∫ z, ‖F (t.angle i) z‖ ^ 2 ∂edgeMeasure (ζ i) ≤
        Λ * ∑ l ∈ range L, swell η (l + 1) * ∫ n, ‖f l n‖ ^ 2 ∂𝕊 := by
  obtain ⟨a, c, e⟩ := exists_harmonicSum hf L
  --> a : ℕ → ℤ → ℂ;  c : Continues (fun x => ∑ l ∈ range L, f l x) (harmonicSum L a)
  --> e : ∀ (γ : ℕ → ℝ), ∑ l ∈ range L, γ l * ∫ (n : Dir), ‖f l n‖ ^ 2 ∂𝕊 = ∑ k ∈ Icc (-↑L) ↑L, ∑ l ∈ range L, γ l * ‖a l k‖ ^ 2
  refine ⟨_, c, ?_⟩
  --> ⊢ ∑ i ∈ range t.size, t.share i * ∫ (z : ℂ), ‖harmonicSum L a (↑(t.angle i)) z‖ ^ 2 ∂edgeMeasure (ζ i) ≤ …
  simp only [e, harmonicSum, edge_waves_sq, mul_sum (Icc _ _)]
  --> ⊢ ∑ x ∈ range t.size, ∑ i ∈ Icc (-↑L) ↑L, t.share x * (swell (ζ x) i.natAbs * ‖tiltSum (range L) i.natAbs (fun x => a x i) ↑(t.angle x)‖ ^ 2) ≤ ∑ i ∈ Icc (-↑L) ↑L, Λ * ∑ l ∈ range L, swell η (l + 1) * ‖a l i‖ ^ 2
  refine sum_comm.trans_le (sum_le_sum fun k hk => ?_)
  --> k : ℤ;  hk : k ∈ Icc (-↑L) ↑L
  --> ⊢ ∑ x ∈ range t.size, t.share x * (swell (ζ x) k.natAbs * ‖tiltSum (range L) k.natAbs (fun x => a x k) ↑(t.angle x)‖ ^ 2) ≤ Λ * ∑ l ∈ range L, swell η (l + 1) * ‖a l k‖ ^ 2
  unfold swell at *
  --> hΛ : ∀ m ≤ L, ∑ i ∈ range t.size, t.share i * (cosh (2 * ζ i * ↑m) * ∑ l ∈ range L, ‖tiltWave l m ↑(t.angle i)‖ ^ 2 / cosh (2 * η * ↑(l + 1))) ≤ Λ
  --> ⊢ ∑ x ∈ range t.size, t.share x * (cosh (2 * ζ x * ↑k.natAbs) * …) ≤ Λ * ∑ l ∈ range L, cosh (2 * η * ↑(l + 1)) * ‖a l k‖ ^ 2
  grw [← hΛ k.natAbs (by grind), sum_mul]
  --> ⊢ … ≤ ∑ i ∈ range t.size, t.share i * (cosh (2 * ζ i * ↑k.natAbs) * ∑ l ∈ range L, ‖tiltWave l k.natAbs ↑(t.angle i)‖ ^ 2 / cosh (2 * η * ↑(l + 1))) * …
  refine sum_le_sum fun i hi => ?_
  --> i : ℕ;  hi : i ∈ range t.size
  --> ⊢ t.share i * (cosh (2 * ζ i * ↑k.natAbs) * ‖tiltSum (range L) k.natAbs (fun x => a x k) ↑(t.angle i)‖ ^ 2) ≤ …
  have := (ht i (mem_range.1 hi)).2
  --> this : 0 ≤ t.share i
  grw [mul_assoc (t.share i), mul_assoc (cosh _), tiltSum, norm_sum_le]
  --> ⊢ t.share i * (cosh (2 * ζ i * ↑k.natAbs) * (∑ i_1 ∈ range L, ‖a i_1 k * tiltWave i_1 k.natAbs ↑(t.angle i)‖) ^ 2) ≤ t.share i * (cosh (2 * ζ i * ↑k.natAbs) * ((∑ l ∈ range L, …) * …))
  gcongr
  --> ⊢ (∑ i_1 ∈ range L, ‖a i_1 k * tiltWave i_1 k.natAbs ↑(t.angle i)‖) ^ 2 ≤ (∑ l ∈ range L, ‖tiltWave l k.natAbs ↑(t.angle i)‖ ^ 2 / cosh (2 * η * ↑(l + 1))) * ∑ l ∈ range L, cosh (2 * η * ↑(l + 1)) * ‖a l k‖ ^ 2
  exact sum_sq_le_sum_mul_sum_of_sq_le_mul _ (fun _ _ => by positivity) (fun _ _ => by positivity)
    fun l _ => le_of_eq (by rw [norm_mul]; /-> l : ℕ;  x✝ : l ∈ range L  ⊢ (‖a l k‖ * ‖tiltWave l k.natAbs ↑(t.angle i)‖) ^ 2 = … * (cosh (2 * η * ↑(l + 1)) * ‖a l k‖ ^ 2) -/ field)

end Jellium.Sharp.Grid

end

end Jellium.Upper.Sharp.Quadrature.Harmonics

section Jellium.Upper.Sharp.Quadrature.Globes

/-!
# The rule for two axes

We replace the three angles by their rules one after the other. Each error then concerns one sphere,
while the other axis is held fixed.

A *globe* has a rule for the polar angle, or *tilt*, of each axis. For each pair of their nodes it
has a *ring* of evenly spaced azimuths. The function is invariant under reflections that keep the
polar axis, so either axis may carry the azimuth, and half a turn is enough.

## Main statements

* `norm_sub_globeSum_le`: the three errors of a globe.
* `Continues.tiltError_le` and `Continues.turnError_le`: their bounds, by means at complex angles.
-/

open MeasureTheory Finset Real Jellium.Math Jellium.Dipoles
open scoped Shortcuts RealInnerProductSpace

noncomputable section

namespace Jellium.Sharp.Grid

variable {E : Type} {t : Tilts} {η : ℝ}

/-- `T` is invariant under the reflections in the planes that contain the polar axis. -/
def IsAxial (T : Dir → Dir → E) : Prop :=
  ∀ θ θ' φ φ' ψ, T (polarDir θ (ψ - φ)) (polarDir θ' (ψ - φ')) = T (polarDir θ φ) (polarDir θ' φ')

/-- The reflection that takes the azimuth `φ` to `ψ - φ`. -/
theorem exists_mirror (ψ : ℝ) :
    ∃ U : Space ≃ₗᵢ[ℝ] Space, U Dir.up = Dir.up ∧
      ∀ s φ c, U !₂[s * cos φ, s * sin φ, c] = !₂[s * cos (ψ - φ), s * sin (ψ - φ), c] := by
  refine ⟨(LinearMap.isometryOfInner !![cos ψ, sin ψ, 0; sin ψ, -cos ψ, 0; 0, 0, 1].toEuclideanLin
    fun x y => ?_).toLinearIsometryEquiv rfl, ?_, fun _ _ _ => ?_⟩
  --> x y : EuclideanSpace ℝ (Fin 3)
  --> ⊢ ⟪(Matrix.toEuclideanLin !![cos ψ, sin ψ, 0; sin ψ, -cos ψ, 0; 0, 0, 1]) x, (Matrix.toEuclideanLin !![cos ψ, sin ψ, 0; sin ψ, -cos ψ, 0; 0, 0, 1]) y⟫ = ⟪x, y⟫
  · simp [inner_space, Matrix.vecHead, Matrix.vecTail]
    --> ⊢ (cos ψ * x.ofLp 0 + sin ψ * x.ofLp 1) * (cos ψ * y.ofLp 0 + sin ψ * y.ofLp 1) + (sin ψ * x.ofLp 0 + -(cos ψ * x.ofLp 1)) * (sin ψ * y.ofLp 0 + -(cos ψ * y.ofLp 1)) = x.ofLp 0 * y.ofLp 0 + x.ofLp 1 * y.ofLp 1
    linear_combination (x 0 * y 0 + x 1 * y 1) * sin_sq_add_cos_sq ψ
  --> ⊢ (((Matrix.toEuclideanLin !![cos ψ, sin ψ, 0; sin ψ, -cos ψ, 0; 0, 0, 1]).isometryOfInner ⋯).toLinearIsometryEquiv ⋯) ↑Dir.up = ↑Dir.up
  all_goals ext i; fin_cases i <;> simp [Dir.up, sin_sub, cos_sub] <;> ring

theorem isAxial_of_map {T : Space → Space → E}
    (h : ∀ U : Space ≃ₗᵢ[ℝ] Space, U Dir.up = Dir.up → ∀ n m, T (U n) (U m) = T n m) :
    IsAxial fun n m => T n m := fun θ θ' φ φ' ψ => by
  --> ⊢ (fun n m => T ↑n ↑m) (polarDir θ (ψ - φ)) (polarDir θ' (ψ - φ')) = (fun n m => T ↑n ↑m) (polarDir θ φ) (polarDir θ' φ')
  obtain ⟨U, up, e⟩ := exists_mirror ψ
  --> U : Space ≃ₗᵢ[ℝ] Space;  up : U ↑Dir.up = ↑Dir.up
  --> e : ∀ (s φ c : ℝ), U !₂[s * cos φ, s * sin φ, c] = !₂[s * cos (ψ - φ), s * sin (ψ - φ), c]
  simpa only [polarDir, e] using h U up (polarDir θ φ) (polarDir θ' φ')

namespace IsAxial

variable {T : Dir → Dir → E} (h : IsAxial T) (θ θ' φ : ℝ)
include h

theorem flip : IsAxial fun n m => T m n := fun _ _ _ _ => h _ _ _ _

theorem map {E' : Type} (f : E → E') : IsAxial fun n m => f (T n m) :=
  fun _ _ _ _ _ => congrArg f (h ..)

/-- Either axis may carry the azimuth. -/
theorem pass : T (polarDir θ φ) (polarDir θ' 0) = T (polarDir θ 0) (polarDir θ' φ) := by
  simpa using h θ θ' 0 φ φ

theorem even : T (polarDir θ (-φ)) (polarDir θ' 0) = T (polarDir θ φ) (polarDir θ' 0) := by
  simpa using h θ θ' φ 0 0

variable [NormedAddCommGroup E] [NormedSpace ℝ E]

/-- The mean over one axis doesn't depend on the azimuth of the other. -/
theorem mean_eq (hT : Continuous fun p : Dir × Dir => T p.1 p.2 := by fun_prop) :
    ∫ n, T n (polarDir θ' φ) ∂𝕊 = ∫ n, T n (polarDir θ' 0) ∂𝕊 := by
  rw [mean_dir hasMean, mean_dir hasMean]
  --> ⊢ ∫ (c : ℝ), ∫ (φ_1 : ℝ), T (polarDir (arccos c) φ_1) (polarDir θ' φ) ∂𝕋 ∂heightMeasure = ∫ (c : ℝ), ∫ (φ : ℝ), T (polarDir (arccos c) φ) (polarDir θ' 0) ∂𝕋 ∂heightMeasure
  congr with c
  --> c : ℝ
  --> ⊢ ∫ (φ_1 : ℝ), T (polarDir (arccos c) φ_1) (polarDir θ' φ) ∂𝕋 = ∫ (φ : ℝ), T (polarDir (arccos c) φ) (polarDir θ' 0) ∂𝕋
  rw [← mean_turn_add (by simp [polarDir]) φ]
  --> ⊢ ∫ (φ_1 : ℝ), T (polarDir (arccos c) (φ_1 + φ)) (polarDir θ' φ) ∂𝕋 = …
  congr with ψ
  --> ψ : ℝ  ⊢ T (polarDir (arccos c) (ψ + φ)) (polarDir θ' φ) = T (polarDir (arccos c) ψ) (polarDir θ' 0)
  simpa [h.even, add_comm] using h (arccos c) θ' (-ψ) 0 φ

theorem mean_pair [CompleteSpace E]
    (hT : Continuous fun p : Dir × Dir => T p.1 p.2 := by fun_prop) :
    ∫ p, T p.1 p.2 ∂𝕊² = ∫ c, ∫ n, T n (polarDir (arccos c) 0) ∂𝕊 ∂heightMeasure := by
  rw [integral_prod_symm _ hasMean, mean_dir hasMean]
  --> ⊢ ∫ (c : ℝ), ∫ (φ : ℝ), ∫ (x : Dir), T (x, polarDir (arccos c) φ).1 (x, polarDir (arccos c) φ).2 ∂𝕊 ∂𝕋 ∂heightMeasure = …
  congr with c
  --> c : ℝ
  --> ⊢ ∫ (φ : ℝ), ∫ (x : Dir), T (x, polarDir (arccos c) φ).1 (x, polarDir (arccos c) φ).2 ∂𝕊 ∂𝕋 = ∫ (n : Dir), T n (polarDir (arccos c) 0) ∂𝕊
  exact integral_eq_const (.of_forall fun φ => h.mean_eq _ φ)

end IsAxial

theorem norm_sin_le_cosh {z : ℂ} (h : |z.im| = η) : ‖z.sin‖ ≤ cosh η :=
  le_of_sq_le_sq (by grw [norm_sin_sq, sin_sq_le_one, h, cosh_sq']) (cosh_pos η).le

theorem InZone.norm_sin_le {K σ k : ℕ} {θ h : ℝ} {z : ℂ}
    (zone : InZone K σ k θ) (re : cos z.re = cos θ) (im : |z.im| = arsinh h) :
    ‖z.sin‖ ≤ √(cos (parallel K k) ^ 2 + h ^ 2) := le_sqrt_of_sq_le <| by
  --> ⊢ ‖Complex.sin z‖ ^ 2 ≤ cos (parallel K k) ^ 2 + h ^ 2
  have := zone.sin_nonneg
  --> this : 0 ≤ sin θ
  grw [norm_sin_sq, sin_sq, re, ← sin_sq, zone.radius.2, im, sinh_arsinh]

/-- The mean of `f` over `T` azimuths on the ring with the tilt `θ`. -/
def ringSum (T : ℕ) (θ : ℝ) (f : Dir → ℂ) : ℂ :=
  (∑ k ∈ range T, f (polarDir θ (midNode (π / T) k))) / T

/-- The error of `ringSum`, as an approximation to the mean over its ring. -/
def turnError (T : ℕ) (θ : ℝ) (f : Dir → ℂ) : ℝ := ‖∫ φ, f (polarDir θ φ) ∂𝕋 - ringSum T θ f‖

/-- The error of a rule for the tilt, if its rings are exact. -/
def tiltError (t : Tilts) (f : Dir → ℂ) : ℝ :=
  ‖∫ n, f n ∂𝕊 - ∑ i ∈ range t.size, t.share i * ∫ φ, f (polarDir (t.angle i) φ) ∂𝕋‖

namespace Continues

variable {f : Dir → ℂ} {F : ℂ → ℂ → ℂ} (h : Continues f F)
include h

/-- The error of the tilt, by the mean modulus at complex tilts. -/
theorem tiltError_le (hf : Integrable f 𝕊) (ht : t.IsProper) (hη : 0 < η) :
    tiltError t f ≤ t.defect η * ∫ z, ∫ φ, ‖z.sin * F z φ‖ ∂𝕋 ∂edgeMeasure η := by
  have d := h.entire
  --> d : Differentiable ℂ fun p => F p.1 p.2
  have c := d.continuous
  --> c : Continuous fun p => F p.1 p.2
  have key := norm_tilt_rule_le (f := fun z => ∫ φ, F z φ ∂𝕋) (differentiable_mean (by fun_prop))
    (fun θ => by simp only [h.eq, polarDir, sin_add_two_pi, cos_add_two_pi])
    (by simpa only [h.eq] using mean_polarDir_neg f) hη ht
  --> key : ‖∫ (c : ℝ), ∫ (φ : ℝ), F ↑(arccos c) ↑φ ∂𝕋 ∂heightMeasure - ∑ i ∈ range t.size, ↑(t.share i) * ∫ (φ : ℝ), F ↑(t.angle i) ↑φ ∂𝕋‖ ≤ t.defect η * ∫ (z : ℂ), ‖Complex.sin z * ∫ (φ : ℝ), F z ↑φ ∂𝕋‖ ∂edgeMeasure η
  simp only [h.eq, ← mean_dir hf, ← integral_const_mul (Complex.sin _)] at key
  --> key : ‖∫ (n : Dir), f n ∂𝕊 - ∑ x ∈ range t.size, ↑(t.share x) * ∫ (φ : ℝ), f (polarDir (t.angle x) φ) ∂𝕋‖ ≤ t.defect η * ∫ (z : ℂ), ‖∫ (a : ℝ), Complex.sin z * F z ↑a ∂𝕋‖ ∂edgeMeasure η
  exact key.trans (mul_le_mul_of_nonneg_left
    (integral_mono hasMean hasMean fun _ => norm_integral_le_integral_norm _) (t.defect_nonneg hη))

/-- The error of a ring, by the mean modulus at complex azimuths. -/
theorem turnError_le {T : ℕ} {θ : ℝ} (he : ∀ φ, f (polarDir θ (-φ)) = f (polarDir θ φ)) (hT : 0 < T)
    (hη : 0 < η) : turnError T θ f ≤ turnDefect T η * ∫ z, ‖F θ z‖ ∂edgeMeasure η := by
  have d := h.entire
  --> d : Differentiable ℂ fun p => F p.1 p.2
  simpa only [h.eq, turnError, ringSum] using norm_turn_rule_le (f := F θ) (by fun_prop)
    (fun φ => by simp only [h.eq, polarDir, sin_add_two_pi, cos_add_two_pi])
    (by simpa only [h.eq]) hη hT

end Continues

/-- The weighted sum of a complex function over a grid. -/
def globeSum (G : Globe) (T : Dir → Dir → ℂ) : ℂ :=
  ∑ i ∈ range G.outer.size, G.outer.share i * ∑ j ∈ range G.inner.size,
    G.inner.share j * ringSum (G.turns i j) (G.inner.angle j) (T (polarDir (G.outer.angle i) 0))

variable {T : Dir → Dir → ℂ} {G : Globe}

theorem norm_rule_sum_le (ht : t.IsProper) {f : ℕ → ℂ} {b : ℕ → ℝ} (h : ∀ i, ‖f i‖ ≤ b i) :
    ‖∑ i ∈ range t.size, t.share i * f i‖ ≤ ∑ i ∈ range t.size, t.share i * b i :=
  norm_sum_le_of_le _ fun i hi =>
    norm_mul_le_of_le (Complex.norm_of_nonneg (ht i (mem_range.1 hi)).2).le (h i)

variable (outer : G.outer.IsProper) (inner : G.inner.IsProper)
include outer inner

/-- **The error of a grid** consists of those of the two tilts and of the azimuth. -/
theorem norm_sub_globeSum_le (h : IsAxial T) (hT : Continuous fun p : Dir × Dir => T p.1 p.2) :
    ‖∫ p, T p.1 p.2 ∂𝕊² - globeSum G T‖ ≤
      ∫ c, tiltError G.outer (T · (polarDir (arccos c) 0)) ∂heightMeasure +
        ∑ i ∈ range G.outer.size, G.outer.share i *
          (tiltError G.inner (T (polarDir (G.outer.angle i) 0)) +
            ∑ j ∈ range G.inner.size, G.inner.share j *
              turnError (G.turns i j) (G.inner.angle j) (T (polarDir (G.outer.angle i) 0))) := by
  refine (norm_sub_le_norm_sub_add_norm_sub _
    (∑ i ∈ range G.outer.size,
      G.outer.share i * ∫ m, T (polarDir (G.outer.angle i) 0) m ∂𝕊) _).trans (add_le_add ?_ ?_)
  --> ⊢ ‖… - ∑ i ∈ range G.outer.size, ↑(G.outer.share i) * ∫ (m : Dir), T (polarDir (G.outer.angle i) 0) m ∂𝕊‖ ≤ …
  · refine le_of_eq_of_le ?_ (norm_integral_le_integral_norm _)
    --> ⊢ … = ‖∫ (a : ℝ), ∫ (n : Dir), (fun x => T x (polarDir (arccos a) 0)) n ∂𝕊 - ∑ i ∈ range G.outer.size, ↑(G.outer.share i) * ∫ (φ : ℝ), (fun x => T x (polarDir (arccos a) 0)) (polarDir (G.outer.angle i) φ) ∂𝕋 ∂heightMeasure‖
    rw [h.mean_pair, integral_sub hasMean hasMean, integral_finsetSum _ fun _ _ => hasMean]
    --> ⊢ ‖∫ (c : ℝ), ∫ (n : Dir), T n (polarDir (arccos c) 0) ∂𝕊 ∂heightMeasure - …‖ = ‖∫ (a : ℝ), … ∂heightMeasure - ∑ i ∈ range G.outer.size, ∫ (a : ℝ), … ∂heightMeasure‖
    simp only [integral_const_mul, fun n => mean_dir (f := T n) hasMean, h.pass]
  --> ⊢ ‖∑ i ∈ range G.outer.size, ↑(G.outer.share i) * ∫ (m : Dir), T (polarDir (G.outer.angle i) 0) m ∂𝕊 - globeSum G T‖ ≤ …
  · simp only [globeSum, ← sum_sub_distrib, ← mul_sub]
    --> ⊢ ‖∑ x ∈ range G.outer.size, ↑(G.outer.share x) * (∫ (m : Dir), T (polarDir (G.outer.angle x) 0) m ∂𝕊 - ∑ j ∈ range G.inner.size, ↑(G.inner.share j) * ringSum (G.turns x j) (G.inner.angle j) (T (polarDir (G.outer.angle x) 0)))‖ ≤ …
    refine norm_rule_sum_le outer fun i =>
      (norm_sub_le_norm_sub_add_norm_sub _ _ _).trans (add_le_add le_rfl ?_)
    --> i : ℕ
    --> ⊢ ‖∑ i_1 ∈ range G.inner.size, ↑(G.inner.share i_1) * ∫ (φ : ℝ), T (polarDir (G.outer.angle i) 0) (polarDir (G.inner.angle i_1) φ) ∂𝕋 - ∑ j ∈ range G.inner.size, ↑(G.inner.share j) * ringSum (G.turns i j) (G.inner.angle j) (T (polarDir (G.outer.angle i) 0))‖ ≤ …
    simp only [← sum_sub_distrib, ← mul_sub]
    --> ⊢ ‖∑ x ∈ range G.inner.size, ↑(G.inner.share x) * (∫ (φ : ℝ), T (polarDir (G.outer.angle i) 0) (polarDir (G.inner.angle x) φ) ∂𝕋 - ringSum (G.turns i x) (G.inner.angle x) (T (polarDir (G.outer.angle i) 0)))‖ ≤ …
    exact norm_rule_sum_le inner fun j => le_rfl

/-- Changing the function a little changes its sum a little, if each rule weighs at most `w`. -/
theorem norm_globeSum_sub_le {T' : Dir → Dir → ℂ} {w D : ℝ}
    (ho : ∑ i ∈ range G.outer.size, G.outer.share i ≤ w)
    (hi : ∑ j ∈ range G.inner.size, G.inner.share j ≤ w) (h : ∀ n m, ‖T n m - T' n m‖ ≤ D) :
    ‖globeSum G T - globeSum G T'‖ ≤ w * (w * D) := by
  have rule {t : Tilts} {f : ℕ → ℂ} {M} (ht : t.IsProper) (le : ∑ i ∈ range t.size, t.share i ≤ w)
      (h : ∀ i, ‖f i‖ ≤ M) :=
    (norm_rule_sum_le ht h).trans
      ((sum_mul ..).ge.trans (mul_le_mul_of_nonneg_right le ((norm_nonneg _).trans (h 0))))
  --> rule : ∀ {t : Tilts} {f : ℕ → ℂ} {M : ℝ}, t.IsProper → ∑ i ∈ range t.size, t.share i ≤ w → (∀ (i : ℕ), ‖f i‖ ≤ M) → ‖∑ i ∈ range t.size, ↑(t.share i) * f i‖ ≤ w * M
  simp only [globeSum, ringSum, ← sum_sub_distrib, ← mul_sub, ← sub_div]
  --> ⊢ ‖∑ x ∈ range G.outer.size, ↑(G.outer.share x) * ∑ x_1 ∈ range G.inner.size, ↑(G.inner.share x_1) * ((∑ x_2 ∈ range (G.turns x x_1), (T (polarDir (G.outer.angle x) 0) (polarDir (G.inner.angle x_1) (midNode (π / ↑(G.turns x x_1)) x_2)) - T' (polarDir (G.outer.angle x) 0) (polarDir (G.inner.angle x_1) (midNode (π / ↑(G.turns x x_1)) x_2)))) / ↑(G.turns x x_1))‖ ≤ w * (w * D)
  refine rule outer ho fun i => rule inner hi fun j => ?_
  --> i j : ℕ
  --> ⊢ ‖(∑ x ∈ range (G.turns i j), (T (polarDir (G.outer.angle i) 0) (polarDir (G.inner.angle j) (midNode (π / ↑(G.turns i j)) x)) - T' (polarDir (G.outer.angle i) 0) (polarDir (G.inner.angle j) (midNode (π / ↑(G.turns i j)) x)))) / ↑(G.turns i j)‖ ≤ D
  grw [norm_div, norm_sum_le_of_le _ fun k _ => h _ _]
  --> ⊢ (∑ b ∈ range (G.turns i j), D) / ‖↑(G.turns i j)‖ ≤ D
  exact div_le_of_le_mul₀ (norm_nonneg _) ((norm_nonneg _).trans (h .up .up)) (by simp [mul_comm])

theorem re_globeSum (T : Space → Space → ℂ) :
    (globeSum G (T · ·)).re = G.sum fun n m => (T n m).re := by
  simp only [globeSum, ringSum, Globe.sum, Complex.re_sum, Complex.re_ofReal_mul,
    Complex.div_natCast_re, Tilts.angle]
  congr! 8 with i hi j hj
  --> i : ℕ;  hi : i ∈ range G.outer.size;  j : ℕ;  hj : j ∈ range G.inner.size;  x✝ : ℕ
  --> a✝ : x✝ ∈ range (G.turns i j)
  --> ⊢ ↑(polarDir (arccos (G.outer.height i)) 0) = direction (G.outer.height i) 0
  exacts [polarDir_arccos (abs_le.1 (outer i (mem_range.1 hi)).1.le) _,
    polarDir_arccos (abs_le.1 (inner j (mem_range.1 hj)).1.le) _]

end Jellium.Sharp.Grid

end

end Jellium.Upper.Sharp.Quadrature.Globes

section Jellium.Upper.Sharp.Quadrature.Mirror

/-!
# The checker's rules

A block at the middles visits only a quarter of its rings. We analyse the whole grid, whose other
rings are their mirror images.

Each of the block's two rules for a polar angle lists only one hemisphere. That is enough, since
reversing both dipoles changes nothing, and at each node the checker takes both signs of the second
one.

## Main statement

* `sum_fullGlobe_two`: the sum over the whole grid is twice the checker's.
-/

open Finset Real Numerics Jellium.Math

noncomputable section

namespace Jellium.Sharp.Grid

/-- Rule `q`, with its mirror image if it has one. -/
def fullTilts (q : ℕ) : Tilts := ⟨grid_nodes q, grid_cosine q, grid_mass q⟩

/-- The whole grid of a block. -/
def fullGlobe (job block : ℕ) : Globe :=
  ⟨fullTilts (grid_rule job block 0), fullTilts (grid_rule job block 1), fun i j =>
    grid_turns job
      block (i % grid_tilts (grid_rule job block 0)) (j % grid_tilts (grid_rule job block 1))⟩

/-- The assertion of `Tests.py`. -/
structure TestChecks : Prop where
  rules : ∀ q < grid_rules, (∀ i < grid_nodes q, |grid_cosine q i| < 1 ∧ 0 ≤ grid_mass q i) ∧
    ∑ i ∈ range (grid_nodes q), grid_mass q i ≤ 1.001

variable {q job block : ℕ} {F : Space → Space → ℝ}

theorem TestChecks.proper (H : TestChecks) (hq : q < grid_rules) : (fullTilts q).IsProper :=
  (H.rules q hq).1

theorem grid_cosh_eq : grid_cosh = cosh := funext fun x => (cosh_eq x).symm

theorem grid_angle_eq : grid_angle q = (fullTilts q).angle := rfl

theorem grid_turn_defect_eq : grid_turn_defect = turnDefect := rfl

theorem grid_defect_eq : grid_defect q = (fullTilts q).defect := by
  have e : grid_miss q = (fullTilts q).miss :=
    funext fun k => ite_eq_right_iff.2 (by simp +contextual)
  unfold grid_defect; rw [e]; /-> ⊢ (fun eta => have ratio := rexp (-eta); 2 * (∑ k ∈ range (4 * grid_nodes q), (fullTilts q).miss k * ratio ^ k + (π / 2 + ∑ i ∈ range (grid_nodes q), |grid_arc q i|) * sharp_geometric eta (4 * grid_nodes q))) = (fullTilts q).defect -/ rfl

/-- The whole rule consists of the visited nodes, and perhaps of their mirror images. -/
theorem sum_fullTilts (q : ℕ) (f : ℕ → ℝ → ℝ) :
    ∑ i ∈ range (grid_nodes q), grid_mass q i * f (i % grid_tilts q) (grid_cosine q i) =
      ∑ i ∈ range (grid_tilts q),
        grid_share q i * ∑ e ∈ range (grid_copies q), f i ((-1) ^ e * grid_height q i) := by
  unfold grid_nodes
  --> ⊢ ∑ i ∈ range (grid_copies q * grid_tilts q), … = …
  induction grid_copies q with
  --> ⊢ ∑ i ∈ range (0 * grid_tilts q), … = ∑ i ∈ range (grid_tilts q), grid_share q i * ∑ e ∈ range 0, f i ((-1) ^ e * grid_height q i)
  | zero => simp
  | succ n ih =>
    --> n : ℕ
    --> ih : ∑ i ∈ range (n * grid_tilts q), grid_mass q i * f (i % grid_tilts q) (grid_cosine q i) = ∑ i ∈ range (grid_tilts q), grid_share q i * ∑ e ∈ range n, f i ((-1) ^ e * grid_height q i)
    --> ⊢ ∑ i ∈ range ((n + 1) * grid_tilts q), … = ∑ i ∈ range (grid_tilts q), grid_share q i * ∑ e ∈ range (n + 1), f i ((-1) ^ e * grid_height q i)
    rw [add_one_mul, sum_range_add, ih]
    --> ⊢ ∑ i ∈ range (grid_tilts q), grid_share q i * ∑ e ∈ range n, f i ((-1) ^ e * grid_height q i) + ∑ x ∈ range (grid_tilts q), grid_mass q (n * grid_tilts q + x) * f ((n * grid_tilts q + x) % grid_tilts q) (grid_cosine q (n * grid_tilts q + x)) = …
    simp only [sum_range_succ, mul_add, sum_add_distrib]
    --> ⊢ … = ∑ i ∈ range (grid_tilts q), grid_share q i * ∑ e ∈ range n, f i ((-1) ^ e * grid_height q i) + ∑ x ∈ range (grid_tilts q), grid_share q x * f x ((-1) ^ n * grid_height q x)
    refine congrArg _ (sum_congr rfl fun i hi => ?_)
    --> i : ℕ;  hi : i ∈ range (grid_tilts q)
    --> ⊢ grid_mass q (n * grid_tilts q + i) * f ((n * grid_tilts q + i) % grid_tilts q) (grid_cosine q (n * grid_tilts q + i)) = grid_share q i * f i ((-1) ^ n * grid_height q i)
    rw [mem_range] at hi
    --> hi : i < grid_tilts q
    simp [grid_mass, grid_cosine, mul_comm n, Nat.mul_add_div hi.pos, Nat.mod_eq_of_lt hi,
      Nat.div_eq_of_lt hi]

/-- The whole grid, by the rings that the block visits. -/
theorem sum_fullGlobe :
    letI G := gridGlobe job block
    (fullGlobe job block).sum F = ∑ i ∈ range G.outer.size,
      G.outer.share i * ∑ j ∈ range G.inner.size,
        G.inner.share j * ∑ e ∈ range (grid_copies (grid_rule job block 0)),
          ∑ e' ∈ range (grid_copies (grid_rule job block 1)),
          (∑ k ∈ range (G.turns i j), F (direction ((-1) ^ e * G.outer.height i) 0)
              (direction ((-1) ^ e' * G.inner.height j) (midNode (π / G.turns i j) k))) /
            G.turns i j := by
  let ring (i c j c') := (∑ k ∈ range (grid_turns job block i j),
      F (direction c 0) (direction c' (midNode (π / grid_turns job block i j) k))) /
    grid_turns job block i j
  refine (sum_fullTilts _ fun i c =>
    ∑ j ∈ range (grid_nodes _), grid_mass _ j * ring i c (j % grid_tilts _) (grid_cosine _ j)).trans
    (sum_congr rfl fun i _ => ?_)
  --> i : ℕ;  x✝ : i ∈ range (gridGlobe job block).outer.size  ⊢ (long)
  simp only [sum_fullTilts]
  rw [sum_comm]; simp only [← mul_sum]; rfl

/-- If reversing both axes changes nothing, then half of each rule is enough. -/
theorem sum_fullGlobe_two (h : ∀ side < 2, grid_copies (grid_rule job block side) = 2)
    (axial : ∀ U : Space ≃ₗᵢ[ℝ] Space, U Dir.up = Dir.up → ∀ n m, F (U n) (U m) = F n m)
    (neg : ∀ n m, F (-n) (-m) = F n m) :
    (fullGlobe job block).sum F = 2 * (gridGlobe job block).sum fun n m => F n m + F n (-m) := by
  have mirror (ψ c φ c' φ') :
      F (direction c φ) (direction c' φ') = F (direction c (ψ - φ)) (direction c' (ψ - φ')) := by
    obtain ⟨U, up, e⟩ := exists_mirror ψ
    --> U : Space ≃ₗᵢ[ℝ] Space;  up : U ↑Dir.up = ↑Dir.up
    --> e : ∀ (s φ c : ℝ), U !₂[s * cos φ, s * sin φ, c] = !₂[s * cos (ψ - φ), s * sin (ψ - φ), c]
    rw [← axial U up]
    --> ⊢ F (U (direction c φ)) (U (direction c' φ')) = F (direction c (ψ - φ)) (direction c' (ψ - φ'))
    simp only [direction, e]
  have opposite (c φ) : -direction c φ = direction (-c) (φ - π) := by
    ext i; /-> i : Fin 3  ⊢ (-direction c φ).ofLp i = (direction (-c) (φ - π)).ofLp i -/ fin_cases i <;> simp [direction]
  -- Mirroring the first axis in the equator is the same as mirroring the second.
  have first (c c' φ) :
      F (direction (-c) 0) (direction c' φ) = F (direction c 0) (direction (-c') φ) := by
    rw [← neg, opposite, opposite, mirror (-π), mirror 0]; /-> ⊢ F (direction (- -c) (0 - (-π - (0 - π)))) (direction (-c') (0 - (-π - (φ - π)))) = … -/ simp
  -- In the sum over a ring, that is the same as reversing the second axis.
  have second (c c') (T : ℕ) :
      ∑ k ∈ range T, F (direction c 0) (-direction c' (midNode (π / T) k)) =
        ∑ k ∈ range T, F (direction c 0) (direction (-c') (midNode (π / T) k)) := by
    refine (sum_range_reflect _ _).symm.trans (sum_congr rfl fun k hk => ?_)
    --> k : ℕ;  hk : k ∈ range T  ⊢ F (direction c 0) (-direction c' (midNode (π / ↑T) (T - 1 - k))) = …
    have pos := (mem_range.1 hk).pos
    --> pos : 0 < T
    rw [opposite, mirror 0, sub_zero, midNode, midNode, Nat.cast_sub (by grind), Nat.cast_pred pos]
    --> ⊢ F (direction c 0) (direction (-c') (0 - (π / ↑T * (1 / 2 + (↑T - 1 - ↑k)) - π))) = F (direction c 0) (direction (-c') (π / ↑T * (1 / 2 + ↑k)))
    congr 2; /-> ⊢ 0 - (π / ↑T * (1 / 2 + (↑T - 1 - ↑k)) - π) = π / ↑T * (1 / 2 + ↑k) -/ field
  rw [sum_fullGlobe, h 0 two_pos, h 1 one_lt_two]
  simp only [Globe.sum, sum_range_succ, sum_range_zero, pow_zero, pow_one, neg_mul, one_mul, first,
    neg_neg, sum_add_distrib, second, mul_sum]
  congr! 2; /-> a✝¹ : x✝¹ ∈ range (gridGlobe job block).outer.size;  a✝ : x✝ ∈ range (gridGlobe job block).inner.size  ⊢ (long) -/ ring

end Jellium.Sharp.Grid

end

end Jellium.Upper.Sharp.Quadrature.Mirror

section Jellium.Upper.Sharp.Quadrature.Ring

/-!
# Complex axes

At a complex tilt or azimuth, the real part of an axis still runs around a ring.

An *axis* is a complex unit vector. If its imaginary part has the length `h`, then its real part has
the length `√(1 + h²)`. A *rod* is a dipole along such an axis. The *kind* of its complex motion is
2 for the polar angle or *tilt*, 3 for the azimuth, and 0 for the distance, which leaves the axis
real.

## Main statements

* `onRing_tilt` and `onRing_turn`: the real and the imaginary part of an axis, at a complex tilt and
  at a complex azimuth.
-/

open MeasureTheory Finset Real Numerics Jellium.Math Jellium.Kick Jellium.Growth Jellium.Dipoles
open scoped Shortcuts

noncomputable section

namespace Jellium.Sharp.Grid

/-- The unit vector with a complex tilt and azimuth. -/
def axis (θ φ : ℂ) : ComplexPoint := ![θ.sin * φ.cos, θ.sin * φ.sin, θ.cos]

@[fun_prop]
theorem differentiable_axis : Differentiable ℂ fun p : ℂ × ℂ => axis p.1 p.2 :=
  differentiable_pi.2 fun i => by fin_cases i <;> dsimp [axis] <;> fun_prop

@[fun_prop]
theorem continuous_axis : Continuous fun p : ℂ × ℂ => axis p.1 p.2 := differentiable_axis.continuous

theorem axis_ofReal (θ φ : ℝ) : axis θ φ = ofSpace (polarDir θ φ) := by
  ext i; /-> i : Fin 3  ⊢ axis (↑θ) (↑φ) i = ofSpace (↑(polarDir θ φ)) i -/ fin_cases i <;> simp [axis, polarDir, ofSpace]

theorem axis_star (θ φ : ℂ) : axis (star θ) (star φ) = star (axis θ φ) := by
  ext i; /-> i : Fin 3  ⊢ axis (star θ) (star φ) i = star (axis θ φ) i -/ fin_cases i <;> simp [axis, Complex.sin_conj, Complex.cos_conj]

theorem mean_axis_neg (f : ComplexPoint → ℝ) (θ : ℂ) :
    ∫ φ, f (axis (-θ) φ) ∂𝕋 = ∫ φ, f (axis θ φ) ∂𝕋 := by
  rw [← mean_turn_add (by simp [axis, Complex.sin_add, Complex.cos_add]) π]
  --> ⊢ ∫ (φ : ℝ), f (axis (-θ) ↑(φ + π)) ∂𝕋 = ∫ (φ : ℝ), f (axis θ ↑φ) ∂𝕋
  simp [axis, Complex.sin_add, Complex.cos_add]

/-- An entire function of the axis is one of its two angles. -/
theorem continues_axis {f : Dir → ℂ} (F : ComplexPoint → ℂ) (h : ∀ n : Dir, F (ofSpace n) = f n)
    (hF : Differentiable ℂ F := by fun_prop) : Continues f fun θ φ => F (axis θ φ) :=
  ⟨by fun_prop, by simp [axis_ofReal, h]⟩

/-- A complex unit vector, whose imaginary part has the length `h`. -/
structure IsAxis (h : ℝ) (p : ComplexPoint) : Prop where
  unit : p.dot p = 1
  im : ‖p.im‖ = h

/-- The real part of a radius `s`. It grows if the motion is of the kind `n`, and so gives it the
imaginary part `h`. -/
def stretch (kind n : ℕ) (h s : ℝ) : ℝ := if kind = n then √(s ^ 2 + h ^ 2) else s

/-- The axis `p` comes from the direction whose tilt has the cosine `c` and the sine `s`, and whose
azimuth is `φ`. Its imaginary part has the length `h`, and points along the meridian (kind 2), or
else along the ring. -/
structure OnRing (kind : ℕ) (h c s φ : ℝ) (p : ComplexPoint) : Prop extends IsAxis h p where
  parts :
    letI z := stretch kind 2 h 1 * c; letI r := stretch kind 3 h (stretch kind 2 h 1 * s)
    p.re = !₂[r * cos φ, r * sin φ, z] ∧
    ∃ η, p.im = tanh η • if kind = 2
      then !₂[z * cos φ, z * sin φ, -r] else !₂[r * cos (φ + π / 2), r * sin (φ + π / 2), 0]

variable {h c s φ : ℝ} {p : ComplexPoint} {z : ℂ} {a b k : ℕ}

theorem norm_re_sq (hp : p.dot p = 1) : ‖p.re‖ ^ 2 = 1 + ‖p.im‖ ^ 2 := by
  simpa [ComplexPoint.dot_eq, sub_eq_iff_eq_add] using congrArg Complex.re hp

theorem IsAxis.norm_re (hp : IsAxis h p) : ‖p.re‖ = cosh (arsinh h) := by
  rw [cosh_arsinh, ← hp.im, ← norm_re_sq hp.unit, sqrt_sq (norm_nonneg _)]

theorem isAxis_ofSpace (n : Dir) : IsAxis 0 (ofSpace n) :=
  ⟨by simp [ComplexPoint.dot_ofSpace_self], by simp⟩

theorem isAxis_axis {θ ψ : ℂ} (re : (axis θ ψ).re = !₂[s * cos φ, s * sin φ, c]) (pos : 0 ≤ h)
    (e : s ^ 2 + c ^ 2 = 1 + h ^ 2) : IsAxis h (axis θ ψ) := by
  have unit : (axis θ ψ).dot (axis θ ψ) = 1 := by
    simp [axis, ComplexPoint.dot, Fin.sum_univ_three, ← sq, mul_pow, ← mul_add]
  have key := norm_re_sq unit
  --> key : ‖(axis θ ψ).re‖ ^ 2 = 1 + ‖(axis θ ψ).im‖ ^ 2
  rw [re, EuclideanSpace.real_norm_sq_eq] at key
  --> key : ∑ i, !₂[s * cos φ, s * sin φ, c].ofLp i ^ 2 = 1 + ‖(axis θ ψ).im‖ ^ 2
  exact ⟨unit, by simpa [Fin.sum_univ_three, mul_pow, ← mul_add, e, pos] using key.symm⟩

theorem cos_sin_parts (z : ℂ) :
    z.cos.re = cosh z.im * cos z.re ∧ z.sin.re = cosh z.im * sin z.re ∧
    z.cos.im = -sinh z.im * sin z.re ∧ z.sin.im = sinh z.im * cos z.re := by
  rw [z.cos_eq, z.sin_eq]
  simp [mul_comm, Complex.cos_ofReal_re, Complex.sin_ofReal_re, Complex.sinh_ofReal_re]

/-- A complex tilt stretches the whole sphere. -/
theorem onRing_tilt (hz : |z.im| = arsinh h) (φ : ℝ) :
    OnRing 2 h (cos z.re) (sin z.re) φ (axis z φ) := by
  have e : √(1 + h ^ 2) = cosh z.im := by rw [← cosh_abs, hz, cosh_arsinh]
  refine (fun re => ⟨isAxis_axis re (arsinh_nonneg_iff.1 (hz ▸ abs_nonneg _))
      (by simp [stretch, mul_pow, ← mul_add, add_nonneg, sq_nonneg]), re, z.im, ?_⟩) ?_ <;>
    ext i <;> fin_cases i <;> simp [stretch, e, axis, ComplexPoint.re, ComplexPoint.im,
      cos_sin_parts, tanh_eq_sinh_div_cosh, field]

/-- A complex azimuth stretches one ring. -/
theorem onRing_turn {θ : ℝ} (hθ : 0 < sin θ) (hz : |z.im| = arsinh (h / sin θ)) :
    OnRing 3 h (cos θ) (sin θ) z.re (axis θ z) := by
  obtain rfl : |sin θ * sinh z.im| = h := by simp [abs_sinh, hz, abs_of_pos hθ, field]
  --> ⊢ OnRing 3 |sin θ * sinh z.im| (cos θ) (sin θ) z.re (axis (↑θ) z)
  have e : stretch 3 3 |sin θ * sinh z.im| (stretch 3 2 |sin θ * sinh z.im| 1 * sin θ) =
      sin θ * cosh z.im := by
    simp [stretch, mul_pow, ← mul_one_add, ← cosh_sq', hθ.le, (cosh_pos _).le]
  refine (fun re =>
      ⟨isAxis_axis re (abs_nonneg _) (by rw [e]; simp [stretch, mul_pow, cosh_sq, cos_sq']; /-> re : (axis (↑θ) z).re = !₂[stretch 3 3 |sin θ * sinh z.im| (stretch 3 2 |sin θ * sinh z.im| 1 * sin θ) * cos z.re, stretch 3 3 |sin θ * sinh z.im| (stretch 3 2 |sin θ * sinh z.im| 1 * sin θ) * sin z.re, stretch 3 2 |sin θ * sinh z.im| 1 * cos θ]  ⊢ sin θ ^ 2 * (sinh z.im ^ 2 + 1) + (1 - sin θ ^ 2) = 1 + sin θ ^ 2 * sinh z.im ^ 2 -/ ring),
        re, z.im, ?_⟩) ?_ <;> rw [e] <;>
    ext i <;> fin_cases i <;> simp [stretch, axis, ComplexPoint.re, ComplexPoint.im, cos_sin_parts,
      tanh_eq_sinh_div_cosh, cos_add, sin_add, field]

/-- The dipole of shell `a` with the axis `p`, whose middle is at `z` on the polar axis. -/
def rod (a : ℕ) (z : ℂ) (p : ComplexPoint) : ComplexEnds :=
  (z • ofSpace Dir.up + (shell_length a / 2) • p, z • ofSpace Dir.up - (shell_length a / 2) • p)

@[fun_prop]
theorem differentiable_rod : Differentiable ℂ fun p : ℂ × ComplexPoint => rod a p.1 p.2 := by
  unfold rod; /-> ⊢ Differentiable ℂ fun p => (p.1 • ofSpace ↑Dir.up + (shell_length a / 2) • p.2, p.1 • ofSpace ↑Dir.up - (shell_length a / 2) • p.2) -/ fun_prop

@[fun_prop]
theorem continuous_rod : Continuous fun p : ℂ × ComplexPoint => rod a p.1 p.2 :=
  differentiable_rod.continuous

@[simp] theorem re_smul_point : (c • p).re = c • p.re := by ext; /-> i✝ : Fin 3  ⊢ (c • p).re.ofLp i✝ = (c • p.re).ofLp i✝ -/ simp [ComplexPoint.re]
@[simp] theorem im_smul_point : (c • p).im = c • p.im := by ext; /-> i✝ : Fin 3  ⊢ (c • p).im.ofLp i✝ = (c • p.im).ofLp i✝ -/ simp [ComplexPoint.im]

theorem rod_ofReal (r : ℝ) (n : Space) :
    rod a r (ofSpace n) =
      ofDipole ((r • Dir.up.1, r • Dir.up.1) + centred (shell_length a • n)) := by
  ext <;> simp [rod, ofDipole, ofSpace, centred] <;> ring

theorem rod_star : rod a (star z) (star p) = star (rod a z p) := by ext <;> simp [rod, ofSpace]

theorem IsAxis.dot_smul (hp : IsAxis h p) (s : ℝ) : (s • p).dot (s • p) = s ^ 2 := by
  have := hp.unit; /-> this : p.dot p = 1 -/ simp_all [ComplexPoint.dot, ← sq, mul_pow, ← mul_sum]

theorem IsAxis.isRod {A : ComplexEnds} {c : ℕ} (hp : IsAxis h p) (ha : a < shell_count)
    (e : A.1 - A.2 = shell_length a • p) (hx : AtHeight c A.1) (hy : AtHeight c A.2) :
    IsRod a c A :=
  ⟨ha, e ▸ hp.dot_smul _, hx, hy⟩

/-- The height of a rod's ends is at most that of its middle, plus `h` times half of its length. -/
theorem IsAxis.rod {c : ℕ} (hp : IsAxis h p) (ha : a < shell_count) (pos : 0 < shell_length a)
    (hc : c < strip_heights) (le : |z.im| + shell_length a / 2 * h ≤ strip_height c) :
    IsRod a c (rod a z p) := by
  refine hp.isRod ha (by simp only [Grid.rod]; module) ⟨hc, ?_⟩ ⟨hc, ?_⟩ <;>
    [grw [Grid.rod, ComplexPoint.im_add, norm_add_le];
      grw [Grid.rod, ComplexPoint.im_sub, norm_sub_le]] <;>
    simpa [norm_smul, hp.im, abs_of_pos pos]

@[fun_prop]
theorem continuous_centred : Continuous centred := by unfold centred; fun_prop

theorem inShell_smul (hc : HasCharges) (hb : b < shell_count) (m : Dir) :
    InShell b (centred (shell_length b • m)) := by
  simpa [Prod.mk_zero_zero] using inShell_centred hb (hc.length b hb).1.le m 0

end Jellium.Sharp.Grid

end

end Jellium.Upper.Sharp.Quadrature.Ring

section Jellium.Upper.Sharp.Quadrature.Fan

/-!
# The rings of a fan

Whether a tilt is continuous or discrete, and real or complex, its rings lie in finitely many boxes.
The checker sums the size of the integrand over the boxes of two fans.

A *fan* `f` is a rule for the polar angle, or *tilt*, of a dipole, with a number of azimuths for
each node. Its *rings* `i` run from the equator to the pole of hemisphere `σ`. They are of four
*kinds*: the cells of a continuous tilt (0), the nodes (1), the cells at complex tilts (2), and the
nodes at complex azimuths (3). The *height* and the *radius* of a ring are the cosine and the sine
of its tilt.

## Main statements

* `HasFans.mem_of_inRing`: the checker's intervals contain their rings.
* `HasFans.trace_le`: the trace that `exists_turn_le` needs.
-/

open MeasureTheory Finset Real Numerics Jellium.Math Jellium.Kick Jellium.Growth Jellium.Dipoles
open scoped Shortcuts Nat

noncomputable section

namespace Jellium.Sharp.Grid

/-- The heights and the radii of the borders or the nodes of a fan. -/
abbrev place (f kind : ℕ) : ℕ → ℕ → ℝ := grid_place (grid_fan_rule f) (kind % 2)

/-- The assertions of `Rings.py`, and all that comes before them. -/
structure HasFans : Prop extends TestChecks, CaseChecks where
  charges : HasCharges
  blur : BlurChecks
  brake : Brake.HasPairs
  shell : ∀ f < grid_fans, grid_fan_shell f < shell_count ∧ 0 < grid_fan_slant f ∧
    grid_lift (grid_fan_shell f) < strip_heights
  rule : ∀ f < grid_fans, grid_fan_rule f < grid_rules ∧ grid_copies (grid_fan_rule f) = 2 ∧
    ∀ i < grid_nodes (grid_fan_rule f), 0 < grid_ring_turns f i
  traces : ∀ f < grid_fans, grid_has_trace (grid_fan_shell f) (grid_fan_rule f) = 1
  /-- The nodes that a fan lists lie in the upper hemisphere, and their numbers of azimuths don't
  rise. -/
  turns : ∀ f < grid_fans, ∀ i < grid_tilts (grid_fan_rule f),
    0 ≤ grid_height (grid_fan_rule f) i ∧ grid_fan_turns f i ≤ grid_fan_turns f (i - 1)
  cells_pos : 0 < grid_cells
  /-- The integers for the heights and the radii of the rings are nearly right, and in order. -/
  words : ∀ f < grid_fans, ∀ kind < 4, ∀ i < grid_rings f kind + 1 - kind % 2,
    (∀ x < 2, |1048576 * place f kind i x - grid_word f kind i x| ≤ 1) ∧
    grid_word f kind (i - 1) 0 ≤ grid_word f kind i 0 ∧
    grid_word f kind i 1 ≤ grid_word f kind (i - 1) 1

/-- The whole rule of a fan. -/
abbrev fanTilts (f : ℕ) : Tilts := fullTilts (grid_fan_rule f)

/-- The height `c` and the radius `s` belong to ring `i` of this kind, in hemisphere `σ`. -/
structure InRing (f kind σ i : ℕ) (c s : ℝ) : Prop where
  lt : i < grid_rings f kind
  height : (-1) ^ σ * c ∈ Set.Icc (place f kind i 0) (place f kind (i + 1 - kind % 2) 0)
  radius : s ∈ Set.Icc (place f kind (i + 1 - kind % 2) 1) (place f kind i 1)

/-- The weighted sum over the rings of one kind, in both hemispheres. -/
def overRings (f kind : ℕ) (P : ℕ → ℕ → ℝ) : ℝ :=
  ∑ σ ∈ range 2, ∑ i ∈ range (grid_rings f kind), grid_ring_mass f kind i * P σ i

variable {a f kind σ i j m : ℕ} {c s θ h : ℝ}

theorem grid_swell_eq (l : ℕ) :
    grid_swell a l = swell (grid_eta a) (l + 1) := congrFun grid_cosh_eq _

/-- The checker's recurrence is that of Gegenbauer, whatever the common factor of its two terms. -/
theorem grid_squares_eq (n k : ℕ) {t x y : ℝ} (hx : gegenbauer m k t 1 = s * x / (2 * m + k)!)
    (hy : gegenbauer m (k + 1) t 1 = s * y / (2 * m + (k + 1))!) :
    s ^ 2 * grid_squares n a m k t x y = ∑ i ∈ Ico k (k + n),
      2 / up_gegenbauer_norm m i * gegenbauer m i t 1 ^ 2 / grid_swell a (m + i) := by
  induction n generalizing k s x y with
  --> ⊢ s ^ 2 * grid_squares 0 a m k t x y = ∑ i ∈ Ico k (k + 0), …
  | zero => simp [grid_squares]
  | succ n ih =>
    --> ih : ∀ {s : ℝ} (k : ℕ) {x y : ℝ}, gegenbauer m k t 1 = s * x / ↑(2 * m + k)! → gegenbauer m (k + 1) t 1 = s * y / ↑(2 * m + (k + 1))! → s ^ 2 * grid_squares n a m k t x y = ∑ i ∈ Ico k (k + n), 2 / up_gegenbauer_norm m i * gegenbauer m i t 1 ^ 2 / grid_swell a (m + i)
    --> ⊢ s ^ 2 * grid_squares (n + 1) a m k t x y = ∑ i ∈ Ico k (k + (n + 1)), …
    have next : gegenbauer m (k + 2) t 1 =
        s * ((2 * (k + m) + 3) * t * y - (k + 1) * (k + 2 * m + 1) * x) / (2 * m + (k + 2))! := by
      rw [gegenbauer, hx, hy]; push_cast [← add_assoc, Nat.factorial_succ]; /-> ⊢ ((2 * ↑k + 2 * ↑m + 3) * t * (s * y / ((2 * ↑m + ↑k + 1) * ↑(2 * m + k)!)) - (↑k + 1) * 1 * (s * x / ↑(2 * m + k)!)) / (↑k + 2 * ↑m + 2) = … / ((2 * ↑m + ↑k + 1 + 1) * ((2 * ↑m + ↑k + 1) * ↑(2 * m + k)!)) -/ field
    rw [grid_squares, sum_eq_sum_Ico_succ_bot (by omega), ← add_assoc k, add_right_comm k n, hx]
    push_cast [n.succ_ne_zero, mul_add (s ^ 2), grid_scale]
    refine congrArg₂ _ (by ring) ?_
    --> ⊢ (s ^ 2 * if 48 < n + 1 ∧ 1e-9 < |y| then y * y * grid_squares n a m (k + 1) t 1 ((2 * (↑k + ↑m) + 3) * t - (↑k + 1) * (↑k + 2 * ↑m + 1) * x / y) else grid_squares n a m (k + 1) t y ((2 * (↑k + ↑m) + 3) * t * y - (↑k + 1) * (↑k + 2 * ↑m + 1) * x)) = ∑ k ∈ Ico (k + 1) (k + 1 + n), 2 / up_gegenbauer_norm m k * gegenbauer m k t 1 ^ 2 / grid_swell a (m + k)
    split_ifs with h
    --> h : 48 < n + 1 ∧ 1e-9 < |y|  ⊢ s ^ 2 * (y * y * …) = …
    · have : y ≠ 0 := abs_pos.1 (by linarith)
      rw [← sq, ← mul_assoc, ← mul_pow]
      --> ⊢ (s * y) ^ 2 * … = …
      exact ih _ (by simpa) (next.trans (by field))
    --> h : ¬(48 < n + 1 ∧ 1e-9 < |y|)
    --> ⊢ s ^ 2 * grid_squares n a m (k + 1) t y ((2 * (↑k + ↑m) + 3) * t * y - (↑k + 1) * (↑k + 2 * ↑m + 1) * x) = ∑ k ∈ Ico (k + 1) (k + 1 + n), 2 / up_gegenbauer_norm m k * gegenbauer m k t 1 ^ 2 / grid_swell a (m + k)
    · exact ih _ hy next

/-- A zone of a continuous angle is a ring of an even kind. -/
theorem InZone.inRing (h : InZone grid_cells σ i θ) (f kind : ℕ) (even : kind % 2 = 0 := by rfl) :
    InRing f kind σ i (cos θ) (sin θ) := by
  constructor <;> simp only [grid_rings, place, even]
  --> ⊢ i < if True then grid_cells else grid_tilts (grid_fan_rule f)
  exacts [h.lt, h.height, h.radius]

/-- A mirror image has the same radius. -/
theorem sin_angle_mod (q j : ℕ) : sin (grid_angle q (j % grid_tilts q)) = sin (grid_angle q j) := by
  simp [grid_angle_eq, Tilts.angle, sin_arccos, fullTilts, grid_cosine, mul_pow,
    pow_right_comm _ _ 2]

theorem twist_mod : grid_fan_twist f (j % grid_tilts (grid_fan_rule f)) = grid_fan_twist f j := by
  simp only [grid_fan_twist, grid_twist, sin_angle_mod]

/-- The weight of a range of rings. That of a complex tilt falls towards the pole. -/
theorem le_grid_between (lift power : ℕ) (le : i ≤ j) (hj : j ≤ grid_rings f kind) :
    ∑ k ∈ Ico i j, grid_ring_mass f kind k * grid_ring_factor lift f kind power k ≤
      grid_between lift f kind power i j := by
  rw [grid_between]
  --> ⊢ … ≤ if kind = 0 then (grid_parallel j 0 - grid_parallel i 0) / 2 else if kind = 2 then ↑(j - i) * (fun i => grid_ring_mass f kind i * grid_ring_factor lift f kind power i) i else ∑ i_1 ∈ range (j - i), (fun i => grid_ring_mass f kind i * grid_ring_factor lift f kind power i) (i + i_1)
  split_ifs with h h <;> try subst h
  --> hj : j ≤ grid_rings f 0
  --> ⊢ ∑ k ∈ Ico i j, grid_ring_mass f 0 k * grid_ring_factor lift f 0 power k ≤ …
  · simp [grid_ring_mass, grid_ring_factor, ← sum_div, sum_Ico_sub (grid_parallel · 0) le,
      -sum_sub_distrib]
  --> hj : j ≤ grid_rings f 2;  h : ¬2 = 0
  --> ⊢ ∑ k ∈ Ico i j, grid_ring_mass f 2 k * grid_ring_factor lift f 2 power k ≤ ↑(j - i) * (fun k => grid_ring_mass f 2 k * grid_ring_factor lift f 2 power k) i
  · rw [← Nat.card_Ico, ← nsmul_eq_mul]
    --> ⊢ … ≤ #(Ico i j) • …
    refine sum_le_card_nsmul _ _ _ fun k hk => ?_
    --> k : ℕ;  hk : k ∈ Ico i j
    --> ⊢ grid_ring_mass f 2 k * grid_ring_factor lift f 2 power k ≤ (fun k => grid_ring_mass f 2 k * grid_ring_factor lift f 2 power k) i
    obtain ⟨le, lt⟩ := mem_Ico.1 hk
    --> le : i ≤ k;  lt : k < j
    have mem := parallel_mem (K := grid_cells) (lt.le.trans hj)
    --> mem : 0 ≤ parallel grid_cells k ∧ parallel grid_cells k ≤ π / 2
    simp only [grid_ring_mass, grid_ring_factor, grid_parallel, Nat.reduceEqDiff, ↓reduceIte]
    --> ⊢ (1 / 2 / ↑grid_cells * if True ∧ power = 1 then √(cos (π / 2 / ↑grid_cells * ↑k) ^ 2 + grid_slant (grid_fan_shell f) lift ^ 2) else 1) ≤ 1 / 2 / ↑grid_cells * if True ∧ power = 1 then √(cos (π / 2 / ↑grid_cells * ↑i) ^ 2 + grid_slant (grid_fan_shell f) lift ^ 2) else 1
    split <;> gcongr
    --> h✝ : True ∧ power = 1  ⊢ 0 ≤ cos (π / 2 / ↑grid_cells * ↑k)
    exacts [cos_nonneg_of_mem_Icc ⟨by linarith, mem.2⟩,
      cos_le_cos_of_nonneg_of_le_pi (by positivity) (by linarith) (by gcongr)]
  --> h✝ : ¬kind = 0;  h : ¬kind = 2
  --> ⊢ ∑ k ∈ Ico i j, grid_ring_mass f kind k * grid_ring_factor lift f kind power k ≤ ∑ i_1 ∈ range (j - i), (fun i => grid_ring_mass f kind i * grid_ring_factor lift f kind power i) (i + i_1)
  · rw [sum_Ico_eq_sum_range]

/-- A list is monotone if all neighbours are in order, which is what the checker tests. -/
theorem le_of_steps {α : Type} [Preorder α] (u : ℕ → α) (h : ∀ k < m, u (k - 1) ≤ u k)
    (i j : ℕ) (le : i ≤ j) (lt : j < m) : u i ≤ u j := by
  induction le with
  --> lt : i < m  ⊢ u i ≤ u i
  | refl => rfl
  --> a✝ : i.le m✝;  ih : m✝ < m → u i ≤ u m✝;  lt : m✝.succ < m  ⊢ u i ≤ u m✝.succ
  | step _ ih => exact (ih (by omega)).trans (h _ lt)

namespace HasFans

variable (H : HasFans) (hf : f < grid_fans)
include H hf

theorem isProper : (fanTilts f).IsProper := H.proper (H.rule f hf).1

theorem eta_pos : 0 < grid_eta (grid_fan_shell f) := arsinh_pos_iff.2 (H.shell f hf).2.1

theorem slant_pos {c : ℕ} (pos : 0 < strip_height c) : 0 < grid_slant (grid_fan_shell f) c :=
  div_pos pos (half_pos (H.charges.length _ (H.shell f hf).1).1)

theorem twist_pos (hi : i < (fanTilts f).size) : 0 < grid_fan_twist f i :=
  arsinh_pos_iff.2 (div_pos (H.shell f hf).2.1 ((H.isProper hf).sin_pos hi))

theorem size_eq : (fanTilts f).size = 2 * grid_tilts (grid_fan_rule f) :=
  congrArg (· * _) (H.rule f hf).2.1

/-- Each node of the whole rule is a ring of an odd kind. -/
theorem inRing_node (hj : j < (fanTilts f).size) (odd : kind % 2 = 1 := by rfl) :
    letI θ := (fanTilts f).angle j; letI n := grid_tilts (grid_fan_rule f)
    InRing f kind (j / n) (j % n) (cos θ) (sin θ) := by
  rw [show cos ((fanTilts f).angle j) = grid_cosine (grid_fan_rule f) j from
    (H.isProper hf).cos_angle hj, ← grid_angle_eq]
  --> ⊢ InRing f kind (j / grid_tilts (grid_fan_rule f)) (j % grid_tilts (grid_fan_rule f)) (grid_cosine (grid_fan_rule f) j) (sin (grid_angle (grid_fan_rule f) j))
  constructor <;> simp [odd, grid_rings, Nat.mod_lt _ (Nat.pos_of_lt_mul_left hj), grid_place,
    grid_cosine, ← mul_assoc, ← mul_pow, sin_angle_mod]

theorem sum_nodes_le {F : ℕ → ℝ} {P : ℕ → ℕ → ℝ}
    (h : ∀ j < (fanTilts f).size,
      F j ≤ P (j / grid_tilts (grid_fan_rule f)) (j % grid_tilts (grid_fan_rule f))) :
    ∑ j ∈ range (fanTilts f).size, (fanTilts f).share j * F j ≤ overRings f 1 P := by
  grw [sum_le_sum fun j hj =>
      mul_le_mul_of_nonneg_left (h j (mem_range.1 hj)) (H.isProper hf j (mem_range.1 hj)).2,
    H.size_eq hf, two_mul, sum_range_add, overRings, sum_range_succ, sum_range_one]
  apply add_le_add <;> refine sum_le_sum fun i hi => ?_ <;> rw [mem_range] at hi <;>
    simp [fullTilts, grid_mass, grid_ring_mass, Nat.mod_eq_of_lt hi, Nat.div_eq_of_lt hi, hi.pos]

theorem trace_pos : 0 < grid_trace f := (Sea.holds_iff.1 (H.traces f hf)).1

/-- The trace that bounds the mean square at complex azimuths. Both hemispheres give the same. -/
theorem trace_le (m : ℕ) (hm : m ≤ grid_degrees (grid_fan_shell f)) :
    ∑ i ∈ range (fanTilts f).size, (fanTilts f).share i *
        (swell (grid_fan_twist f i) m * ∑ l ∈ range (grid_degrees (grid_fan_shell f)),
          ‖tiltWave l m ((fanTilts f).angle i)‖ ^ 2 / swell (grid_eta (grid_fan_shell f)) (l + 1)) ≤
      grid_trace f := by
  refine (H.sum_nodes_le hf (P := fun _ => grid_ring_trace (grid_fan_shell f) (grid_fan_rule f) m)
    fun j hj => le_of_eq ?_).trans
    (((Sea.holds_iff.1 (H.traces f hf)).2 m (by omega)).trans_eq' ?_)
  swap
  --> ⊢ grid_order_trace (grid_fan_shell f) (grid_fan_rule f) m = overRings f 1 fun x => grid_ring_trace (grid_fan_shell f) (grid_fan_rule f) m
  simp [overRings, grid_order_trace, grid_rings, grid_ring_mass, H.rule f hf]
  --> j : ℕ;  hj : j < (fanTilts f).size
  --> ⊢ swell (grid_fan_twist f j) m * ∑ l ∈ …, ‖tiltWave l m ↑((fanTilts f).angle j)‖ ^ 2 / … = grid_ring_trace (grid_fan_shell f) (grid_fan_rule f) m (j % grid_tilts (grid_fan_rule f))
  have cos : cos ((fanTilts f).angle j) = grid_cosine (grid_fan_rule f) j :=
    (H.isProper hf).cos_angle hj
  rw [← twist_mod]
  --> ⊢ swell (grid_fan_twist f (j % grid_tilts (grid_fan_rule f))) m * … = …
  refine congrArg₂ _ (cosh_eq _) ?_
  --> ⊢ … = (1 - grid_height (grid_fan_rule f) (j % grid_tilts (grid_fan_rule f)) ^ 2) ^ m * ↑(2 * m)! ^ 2 * grid_squares (grid_degrees (grid_fan_shell f) - m) (grid_fan_shell f) m 0 (grid_height (grid_fan_rule f) (j % grid_tilts (grid_fan_rule f))) 1 (↑(2 * m + 1) * grid_height (grid_fan_rule f) (j % grid_tilts (grid_fan_rule f)))
  rw [mul_assoc, grid_squares_eq _ 0 (by simp [gegenbauer, field])
      (by simp [gegenbauer, Nat.factorial_succ, field]),
    ← sum_range_add_sum_Ico _ hm, sum_eq_zero fun l hl => by simp_all [tiltWave, not_le.2],
    zero_add, sum_Ico_eq_sum_range, mul_sum, zero_add, ← range_eq_Ico]
  --> ⊢ ∑ k ∈ range …, ‖tiltWave (m + k) m ↑((fanTilts f).angle j)‖ ^ 2 / swell (grid_eta (grid_fan_shell f)) (m + k + 1) = ∑ i ∈ range (grid_degrees (grid_fan_shell f) - m), (1 - … ^ 2) ^ m * (2 / up_gegenbauer_norm m i * gegenbauer m i (grid_height (grid_fan_rule f) (j % grid_tilts (grid_fan_rule f))) 1 ^ 2 / grid_swell (grid_fan_shell f) (m + i))
  refine sum_congr rfl fun l _ => ?_
  --> l : ℕ;  x✝ : l ∈ range (grid_degrees (grid_fan_shell f) - m)
  --> ⊢ ‖tiltWave (m + l) m ↑((fanTilts f).angle j)‖ ^ 2 / swell (grid_eta (grid_fan_shell f)) (m + l + 1) = … * (2 / up_gegenbauer_norm m l * gegenbauer m l … 1 ^ 2 / grid_swell (grid_fan_shell f) (m + l))
  rw [tiltWave_ofReal, ite_eq_left (by omega), Complex.norm_real, norm_eq_abs, sq_abs,
    mul_pow, Nat.add_sub_cancel_left, sq_sqrt (div_pos two_pos (gegenbauerNorm_pos _ _)).le,
    grid_swell_eq, mul_pow, pow_right_comm, sin_sq, cos, grid_cosine,
    show up_gegenbauer_norm m l = gegenbauerNorm m l by simp [up_gegenbauer_norm, gegenbauerNorm]]
  rcases neg_one_pow_eq_or ℝ (j / grid_tilts (grid_fan_rule f)) with e | e <;>
    simp [e, Sea.gegenbauer_neg, mul_pow, pow_right_comm _ l] <;> ring

theorem mass_nonneg (hi : i < grid_rings f kind) :
    0 ≤ grid_ring_mass f kind i ∧ ∀ lift power, 0 ≤ grid_ring_factor lift f kind power i := by
  have node (h : kind % 2 ≠ 0) : i < grid_tilts (grid_fan_rule f) ∧ i < (fanTilts f).size := by
    grind [grid_rings, H.size_eq hf]
  unfold grid_ring_mass grid_ring_factor grid_ring_defect
  refine ⟨?_, fun _ _ => ?_⟩ <;> split_ifs with h h' <;> try positivity
  --> h : kind = 0  ⊢ 0 ≤ (grid_parallel (i + 1) 0 - grid_parallel i 0) / 2
  · subst h; /-> hi : i < grid_rings f 0;  node : 0 % 2 ≠ 0 → i < grid_tilts (grid_fan_rule f) ∧ i < (fanTilts f).size -/ exact div_nonneg (sub_nonneg.2 (sin_parallel_le hi)) zero_le_two
  --> h : ¬kind = 0;  h' : ¬kind % 2 = 0  ⊢ 0 ≤ grid_share (grid_fan_rule f) i
  · exact Nat.mod_eq_of_lt (node h').1 ▸ (H.isProper hf i (node h').2).2
  --> h : ¬(kind = 2 ∧ x✝ = 1);  h' : kind = 3;  h✝ : i < grid_tilts (grid_fan_rule f)
  --> ⊢ 0 ≤ grid_turn_defect (grid_fan_turns f i) (grid_fan_twist f i) ^ x✝
  · exact pow_nonneg (turnDefect_nonneg _ (H.twist_pos hf (node (by omega)).2)) _

theorem overRings_nonneg {P : ℕ → ℕ → ℝ} (h : ∀ σ, ∀ i < grid_rings f kind, 0 ≤ P σ i) :
    0 ≤ overRings f kind P := sum_nonneg fun σ _ => sum_nonneg fun i hi =>
  mul_nonneg (H.mass_nonneg hf (mem_range.1 hi)).1 (h σ i (mem_range.1 hi))

theorem place_nonneg (hi : i < grid_rings f kind + 1 - kind % 2) (x : ℕ) :
    0 ≤ place f kind i x := by
  rw [place, grid_place]
  --> ⊢ 0 ≤ if kind % 2 = 0 then grid_parallel i x else if x = 0 then grid_height (grid_fan_rule f) i else sin (grid_angle (grid_fan_rule f) i)
  split
  --> h✝ : kind % 2 = 0  ⊢ 0 ≤ grid_parallel i x
  · have := parallel_mem (K := grid_cells) (k := i) (by grind [grid_rings])
    --> this : 0 ≤ parallel grid_cells i ∧ parallel grid_cells i ≤ π / 2
    refine ite_nonneg (sin_nonneg_of_mem_Icc ⟨this.1, ?_⟩) (cos_nonneg_of_mem_Icc ⟨?_, this.2⟩) <;>
      linarith
  --> h✝ : ¬kind % 2 = 0
  --> ⊢ 0 ≤ if x = 0 then grid_height (grid_fan_rule f) i else sin (grid_angle (grid_fan_rule f) i)
  · exact ite_nonneg (H.turns f hf i (by grind [grid_rings])).1
      ((sqrt_nonneg _).trans (sin_arccos _).ge)

/-- A ring obeys the checker's bounds for any range that contains it. -/
theorem mem_of_inRing (hk : kind < 4) (h : InRing f kind σ i c s) {first last : ℕ}
    (hi : i ∈ Ico first last) (le : last ≤ grid_rings f kind) :
    letI I (x) := Between (grid_low f kind first last x) (grid_high f kind first last x)
    I 0 (1048576 * ((-1) ^ σ * c)) ∧ I 1 (1048576 * s) := by
  have words := H.words f hf kind hk
  --> words : ∀ i < grid_rings f kind + 1 - kind % 2, (∀ x < 2, |1048576 * place f kind i x - ↑(grid_word f kind i x)| ≤ 1) ∧ grid_word f kind (i - 1) 0 ≤ grid_word f kind i 0 ∧ grid_word f kind i 1 ≤ grid_word f kind (i - 1) 1
  have near {i x} (hi hx) :=
    Between.of_abs_le ((words i hi).1 x hx) (mul_nonneg (by simp) (H.place_nonneg hf hi x))
  --> near : ∀ {i x : ℕ}, i < grid_rings f kind + 1 - kind % 2 → x < 2 → Between (grid_word f kind i x - 1) (grid_word f kind i x + 1) (1048576 * place f kind i x)
  have key {t i j x} (m : t ∈ Set.Icc (place f kind i x) (place f kind j x)) (hi hj hx) {u v}
      (hu : u ≤ grid_word f kind i x) (hv : grid_word f kind j x ≤ v) :
      Between (u - 1) (v + 1) (1048576 * t) :=
    ⟨le_trans (by gcongr) ((@near i x hi hx).1.trans (by grw [m.1])),
      le_trans (by grw [m.2]) ((@near j x hj hx).2.trans (by gcongr))⟩
  have up := le_of_steps (grid_word f kind · 0) fun i hi => (words i hi).2.1
  --> up : ∀ (i j : ℕ), i ≤ j → j < grid_rings f kind + 1 - kind % 2 → grid_word f kind i 0 ≤ grid_word f kind j 0
  have down := le_of_steps (α := ℕᵒᵈ) (grid_word f kind · 1) fun i hi => (words i hi).2.2
  --> down : ∀ (i j : ℕ), i ≤ j → j < grid_rings f kind + 1 - kind % 2 → grid_word f kind i 1 ≤ grid_word f kind j 1
  rw [mem_Ico] at hi
  --> hi : first ≤ i ∧ i < last
  refine ⟨key h.height ?_ ?_ ?_ (up _ _ ?_ ?_) (up _ _ ?_ ?_),
      key h.radius ?_ ?_ ?_ (down _ _ ?_ ?_) (down _ _ ?_ ?_)⟩ <;>
    simp -failIfUnchanged only [one_ne_zero, ↓reduceIte] <;> omega

end HasFans

end Jellium.Sharp.Grid

end

end Jellium.Upper.Sharp.Quadrature.Fan

section Jellium.Upper.Sharp.Quadrature.Window

/-!
# The rule for the distance

The error of the midpoint rule is exponentially small, times the integral of the modulus along a
complex line. Our bounds don't decay along that line, so we end the grid with an analytic window.

The statement `Strip τ b f` says that `f` extends analytically to `|Im z| < τ`, where its modulus is
at most `b z`. The rule has the step `c`, and its node `midNode c i` is the middle of `cell c i`.

## Main statements

* `norm_midpoint_le`: the endless midpoint rule for an even function.
* `strip_window` and `area_mul_window_le`: the window at complex distances.
* `norm_midpoint_le_cells`: the rule with finitely many nodes.
-/

open MeasureTheory Filter Finset Real Jellium.Math
open Complex (I)
open scoped Shortcuts FourierTransform

noncomputable section

namespace Jellium.Sharp.Grid

/-- `f` has an integral, which is at most `A`. -/
structure MassLe (f : ℝ → ℝ) (A : ℝ) : Prop where
  integrable : Integrable f
  le : ∫ x, f x ≤ A

namespace MassLe

variable {f g : ℝ → ℝ} {A B c : ℝ}

theorem add (h : MassLe f A) (h' : MassLe g B) : MassLe (fun x => f x + g x) (A + B) :=
  ⟨h.integrable.add h'.integrable,
    (integral_add h.integrable h'.integrable).trans_le (add_le_add h.le h'.le)⟩

theorem const_mul (h : MassLe f A) (hc : 0 ≤ c) : MassLe (c * f ·) (c * A) :=
  ⟨h.integrable.const_mul c, by grw [integral_const_mul, h.le]⟩

theorem comp_neg (h : MassLe f A) : MassLe (fun x => f (-x)) A :=
  ⟨h.integrable.comp_neg, (integral_neg_eq_self f _).trans_le h.le⟩

/-- Tonelli's theorem. -/
theorem mean {X : Type} [MeasurableSpace X] {μ : Measure X} [SFinite μ] {F : X → ℝ → ℝ} {E : X → ℝ}
    (h : ∀ p, MassLe (F p) (E p)) (hE : Integrable E μ) (h₀ : ∀ p x, 0 ≤ F p x)
    (hF : Measurable fun q : X × ℝ => F q.1 q.2) :
    MassLe (fun x => ∫ p, F p x ∂μ) (∫ p, E p ∂μ) := by
  have m := hF.aestronglyMeasurable (μ := μ.prod volume)
  --> m : AEStronglyMeasurable (fun q => F q.1 q.2) (μ.prod volume)
  have i := (integrable_prod_iff m).2 ⟨.of_forall fun p => (h p).integrable,
    hE.mono' m.norm.integral_prod_right' (.of_forall fun p => by
      --> p : X  ⊢ ‖∫ (y : ℝ), ‖F (p, y).1 (p, y).2‖‖ ≤ E p
      rw [norm_of_nonneg (by positivity)]; /-> ⊢ ∫ (y : ℝ), ‖F (p, y).1 (p, y).2‖ ≤ E p -/ simpa [abs_of_nonneg (h₀ p _)] using (h p).le)⟩
  --> i : Integrable (fun q => F q.1 q.2) (μ.prod volume)
  exact ⟨i.integral_prod_right,
    (integral_integral_swap i).ge.trans (integral_mono i.integral_prod_left hE fun p => (h p).le)⟩

end MassLe

variable {f : ℝ → ℂ} {b : ℂ → ℝ} {τ A C C' c s D X : ℝ} {N : ℕ}

/-! ### The endless rule -/

/-- A function that is integrable on all lines of a strip has an exponentially small transform. -/
theorem norm_fourier_le_lines (h : Strip τ b f)
    (hb : ∀ y, |y| < τ → MassLe (fun x => b (x + y * I)) A) (w : ℝ) :
    ‖𝓕 f w‖ ≤ A * exp (-(τ * |2 * π * w|)) := by
  have hc := h.continuous
  -- If we shift `f`, its transform is a pure wave in that shift, which stays bounded in the strip.
  --> hc : Continuous f
  refine Strip.amplitude_le ((Strip.integral (μ := volume) h.pos
    (fun x => (h.comp_add x).const_mul (Complex.norm_exp_ofReal_mul_I (-2 * π * x * w)).le)
    (fun _ => by fun_prop)
    (fun z hz => ⟨_, (hb _ hz).integrable.comp_add_right z.re, by simp [add_assoc],
      (integral_add_right_eq_self (fun x : ℝ => b (x + z.im * I)) _).trans_le (hb _ hz).le⟩)
    continuous_const).congr fun t => ?_)
  --> t : ℝ
  --> ⊢ ∫ (x : ℝ), Complex.exp (↑(-2 * π * x * w) * I) * f (x + t) = Complex.exp (↑(2 * π * w) * ↑t * I) * 𝓕 f w
  rw [fourier_real_eq_integral_exp_smul, ← integral_const_mul, ← integral_sub_right_eq_self _ t]
  --> ⊢ ∫ (x : ℝ), Complex.exp (↑(-2 * π * (x - t) * w) * I) * f (x - t + t) ∂volume = ∫ (a : ℝ), Complex.exp (↑(2 * π * w) * ↑t * I) * Complex.exp (↑(-2 * π * a * w) * I) • f a
  refine integral_congr_ae (.of_forall fun x => ?_)
  --> x : ℝ  ⊢ (fun x => …) x = (fun a => …) x
  simp only [smul_eq_mul, ← mul_assoc, ← Complex.exp_add, sub_add_cancel]
  --> ⊢ … * f x = Complex.exp (↑(2 * π * w) * ↑t * I + ↑(-2 * π * x * w) * I) * f x
  push_cast; ring_nf

/-- **The midpoint rule** with the step `c`, for an even function whose modulus has at most the
integral `A` along each line of a strip. It follows from Poisson's formula. -/
theorem norm_midpoint_le (h : Strip τ b f) (hb : ∀ y, |y| < τ → MassLe (fun x => b (x + y * I)) A)
    (he : ∀ x, f (-x) = f x) (hd : ∀ x, ‖f x‖ * x ^ 2 ≤ C) (hc : 0 < c) :
    Integrable f ∧ Summable (fun n => f (midNode c n)) ∧
    ‖(∫ x, f x) / 2 - c * ∑' n, f (midNode c n)‖ ≤ A * geomTail (2 * π * τ / c) 1 := by
  have hτ := h.pos
  --> hτ : 0 < τ
  have cf := h.continuous
  --> cf : Continuous f
  have scale (w : ℝ) : 𝓕 (fun x => f (c * x)) w = c⁻¹ • 𝓕 f (w / c) := by
    simp only [fourier_real_eq]
    --> ⊢ ∫ (v : ℝ), 𝐞 (-(v * w)) • f (c * v) = c⁻¹ • ∫ (v : ℝ), 𝐞 (-(v * (w / c))) • f v
    rw [← abs_of_pos (inv_pos.2 hc), ← Measure.integral_comp_mul_left]
    --> ⊢ ∫ (v : ℝ), 𝐞 (-(v * w)) • f (c * v) = ∫ (x : ℝ), 𝐞 (-(c * x * (w / c))) • f (c * x)
    congr! 5; /-> ⊢ x✝ * w = c * x✝ * (w / c) -/ field
  have hF (n : ℤ) : ‖𝓕 (fun x => f (c * x)) n‖ ≤ c⁻¹ * A * exp (-(2 * π * τ / c * |(n : ℝ)|)) := by
    grw [scale, norm_smul, norm_fourier_le_lines h hb, abs_mul, abs_div, abs_of_pos two_pi_pos,
      norm_inv, norm_eq_abs, abs_of_pos hc]
    --> ⊢ c⁻¹ * (A * rexp (-(τ * (2 * π * (|↑n| / c))))) ≤ c⁻¹ * A * rexp (-(2 * π * τ / c * |↑n|))
    exact le_of_eq (by ring_nf)
  have hd' {x : ℝ} (hx : x ≠ 0) : ‖f (c * x)‖ ≤ C / c ^ 2 * (x ^ 2)⁻¹ := by
    rw [le_mul_inv_iff₀ (by positivity), le_div_iff₀ (by positivity)]; linear_combination hd (c * x)
  have hs : Summable fun n => f (midNode c n) := .of_norm_bounded
    (.mul_left _ (by simpa [add_comm] using (summable_one_div_nat_add_rpow (1 / 2) 2).2 one_lt_two))
    fun n : ℕ => hd' (x := 1 / 2 + n) (by positivity)
  -- Poisson's formula, in which the frequency 0 gives the integral.
  have hP := tsum_eq_tsum_fourier_of_rpow_decay_of_summable (f := fun x => f (c * x)) (by fun_prop)
    one_lt_two
    (.of_bound (C / c ^ 2) (mem_of_superset (isCompact_singleton (x := 0)).compl_mem_cocompact
      fun x hx => by simpa [zpow_ofNat] using hd' hx))
    (norm_tsum_int_sub_le (by positivity) hF 0).1 (1 / 2)
  --> hP : ∑' (n : ℤ), f (c * (1 / 2 + ↑n)) = ∑' (n : ℤ), 𝓕 (fun x => f (c * x)) ↑n * (fourier n) ↑(1 / 2)
  have key := (norm_tsum_int_sub_le
    (u := fun n => 𝓕 (fun x => f (c * x)) n * fourier n ((1 / 2 : ℝ) : UnitAddCircle))
    (a := 2 * π * τ / c) (by positivity)
    (fun n => by rw [norm_mul, fourier_apply, Circle.norm_coe, mul_one]; exact hF n) 1).2
  --> key : ‖∑' (n : ℤ), 𝓕 (fun x => f (c * x)) ↑n * (fourier n) ↑(1 / 2) + 𝓕 (fun x => f (c * x)) ↑0 * (fourier 0) ↑(1 / 2) - ∑ n ∈ range 1, (𝓕 (fun x => f (c * x)) ↑↑n * (fourier ↑n) ↑(1 / 2) + 𝓕 (fun x => f (c * x)) ↑(-↑n) * (fourier (-↑n)) ↑(1 / 2))‖ ≤ 2 * (c⁻¹ * A) * geomTail (2 * π * τ / c) 1
  rw [← hP, (HasSum.of_nat_of_neg_add_one (f := fun n : ℤ => f (c * (1 / 2 + n))) hs.hasSum
    (hs.hasSum.congr_fun fun n =>
      (he _).symm.trans (congrArg f (by push_cast [midNode]; ring)))).tsum_eq] at key
  --> key : ‖∑' (b : ℕ), f (midNode c b) + ∑' (b : ℕ), f (midNode c b) + … - …‖ ≤ …
  have h₀ : 𝓕 (fun x => f (c * x)) 0 = (c : ℂ)⁻¹ * ∫ x, f x := by rw [scale]; /-> ⊢ c⁻¹ • 𝓕 f (0 / c) = (↑c)⁻¹ * ∫ (x : ℝ), f x -/ simp [fourier_real_eq]
  simp only [sum_range_one, Nat.cast_zero, neg_zero, Int.cast_zero, fourier_zero, h₀] at key
  --> key : ‖… + ((↑c)⁻¹ * ∫ (x : ℝ), f x) * 1 - (((↑c)⁻¹ * ∫ (x : ℝ), f x) * 1 + ((↑c)⁻¹ * ∫ (x : ℝ), f x) * 1)‖ ≤ …
  have := Complex.ofReal_ne_zero.2 hc.ne'
  --> this : ↑c ≠ 0
  rw [norm_sub_rev]
  --> ⊢ Integrable f volume ∧ (Summable fun n => f (midNode c n)) ∧ ‖↑c * ∑' (n : ℕ), f (midNode c n) - (∫ (x : ℝ), f x) / 2‖ ≤ A * geomTail (2 * π * τ / c) 1
  exact ⟨(hb 0 (by simpa)).integrable.mono' cf.aestronglyMeasurable
      (.of_forall (by simpa using h.norm_le)), hs,
    (congrArg norm (by push_cast; field_simp; ring)).trans_le
      ((norm_mul_le_of_le (Complex.norm_of_nonneg (half_pos hc).le).le key).trans_eq
        (by field_simp))⟩

/-- An even function has an even continuation, so we need only bound it on the right. -/
theorem strip_of_even {b' : ℂ → ℝ} (h : Strip τ b f) (he : ∀ x, f (-x) = f x)
    (hb' : ∀ z, b' (-z) = b' z) (le : ∀ z : ℂ, 0 ≤ z.re → |z.im| < τ → b z ≤ b' z) :
    Strip τ b' f := by
  obtain ⟨hτ, g, e, d⟩ := h
  --> hτ : 0 < τ;  g : ℂ → ℂ;  e : ∀ (x : ℝ), g ↑x = f x
  --> d : ∀ (z : ℂ), |z.im| < τ → DifferentiableAt ℂ g z ∧ ‖g z‖ ≤ b z
  refine ⟨hτ, g, e, fun z hz => ⟨(d z hz).1, ?_⟩⟩
  --> z : ℂ;  hz : |z.im| < τ  ⊢ ‖g z‖ ≤ b' z
  obtain h | h := le_total 0 z.re
  --> h : 0 ≤ z.re
  · exact (d z hz).2.trans (le z h hz)
  --> h : z.re ≤ 0
  have neg {w : ℂ} (h : |w.im| < τ) : |(-w).im| < τ := by simpa
  have an {G : ℂ → ℂ} (h : ∀ w : ℂ, |w.im| < τ → DifferentiableAt ℂ G w) :
      AnalyticOnNhd ℂ G (Metric.ball z.re τ) :=
    DifferentiableOn.analyticOnNhd
      (fun w m => (h w (abs_im_lt_of_mem_ball m)).differentiableWithinAt) Metric.isOpen_ball
  -- On the left we use the identity theorem, in a disk about the real part.
  rw [← hb', (an fun w h => (d w h).1).eqOn_of_preconnected_of_frequently_eq
    (an fun w h => (d _ (neg h)).1.comp w differentiableAt_id.neg) (convex_ball _ _).isPreconnected
    (Metric.mem_ball_self hτ)
    ((tendsto_add_one_div z.re).frequently (.of_forall fun n => by
      --> n : ℕ  ⊢ g ↑(z.re + 1 / (↑n + 1)) = (g ∘ Neg.neg) ↑(z.re + 1 / (↑n + 1))
      rw [Function.comp_apply, ← Complex.ofReal_neg, e, e, he])) (mem_ball_re hz)]
  --> ⊢ ‖(g ∘ Neg.neg) z‖ ≤ b' (-z)
  exact (d _ (neg hz)).2.trans (le _ (by simpa) (neg hz))

/-! ### The window -/

/-- The window falls from 1 to 0 over a few widths `s`, and is below `exp (-2 D)` at `X`. -/
def window (s D X r : ℝ) : ℝ := exp (-(4 * D * exp (-X / s)) * cosh (r / s))

theorem window_mem (hD : 0 ≤ D) (r : ℝ) : window s D X r ∈ Set.Icc 0 1 :=
  ⟨exp_nonneg _, exp_le_one_iff.2 (by rw [neg_mul, neg_nonpos]; /-> ⊢ 0 ≤ 4 * D * rexp (-X / s) * cosh (r / s) -/ positivity)⟩

/-- The modulus of the window at a complex distance. -/
def windowNorm (s D X : ℝ) (z : ℂ) : ℝ := window s (D * cos (z.im / s)) X z.re

/-- The window times the area of a sphere extends to any strip. -/
theorem strip_window (hτ : 0 < τ) :
    Strip τ (fun z => 4 * π * ‖z‖ ^ 2 * windowNorm s D X z)
      fun r => (4 * π * r ^ 2 * window s D X r : ℝ) := by
  refine .of_entire (g := fun z => 4 * π * z ^ 2 * .exp (↑(-(4 * D * exp (-X / s))) * (z / s).cosh))
    hτ (by fun_prop) (by simp [window]) fun z _ =>
      norm_mul_le_of_le (by simp [abs_of_pos pi_pos]) ?_
  --> z : ℂ;  x✝ : |z.im| < τ
  --> ⊢ ‖Complex.exp (↑(-(4 * D * rexp (-X / s))) * Complex.cosh (z / ↑s))‖ ≤ windowNorm s D X z
  simp only [Complex.norm_exp, Complex.re_ofReal_mul, Complex.cosh, Complex.div_ofNat_re,
    Complex.add_re, Complex.exp_re, Complex.neg_im, Complex.neg_re, cos_neg, Complex.div_ofReal_re,
    Complex.div_ofReal_im, windowNorm, window, cosh_eq, exp_le_exp]
  --> ⊢ -(4 * D * rexp (-X / s)) * ((rexp (z.re / s) * cos (z.im / s) + rexp (-(z.re / s)) * cos (z.im / s)) / 2) ≤ -(4 * (D * cos (z.im / s)) * rexp (-X / s)) * ((rexp (z.re / s) + rexp (-(z.re / s))) / 2)
  linarith

/-- Beyond `X`, the window beats the growth of the area, if it has fallen to `exp (-F)` there. -/
theorem area_mul_window_le {z : ℂ} {F : ℝ} (hs : 0 < s) (hF : 2 * s ≤ F)
    (hD : F ≤ 2 * D) (hX : 0 ≤ X) (hx : X ≤ z.re) (hy : |z.im| ≤ τ) :
    4 * π * ‖z‖ ^ 2 * window s D X z.re ≤ 4 * π * (X + τ + 2) ^ 2 * exp (X - F) * exp (-z.re) := by
  have := (abs_nonneg _).trans hy
  --> this : 0 ≤ τ
  have size : ‖z‖ ≤ (X + τ + 2) * exp ((z.re - X) / 2) := by
    grw [← add_one_le_exp, z.norm_le_abs_re_add_abs_im, hy, abs_of_nonneg (hX.trans hx)]
    --> ⊢ z.re + τ ≤ (X + τ + 2) * ((z.re - X) / 2 + 1)
    linear_combination (X + τ) / 2 * hx
  have fall : F + 2 * (z.re - X) ≤ 4 * D * exp (-X / s) * cosh (z.re / s) := by
    obtain ⟨_, _⟩ : 0 ≤ F ∧ 0 ≤ D := by grind
    trans F * exp (-X / s + z.re / s)
    --> ⊢ F + 2 * (z.re - X) ≤ F * rexp (-X / s + z.re / s)
    · grw [← add_one_le_exp]; field_simp
      --> ⊢ (F + 2 * (z.re - X)) * s ≤ F * (-X + z.re + s)
      linarith [mul_le_mul_of_nonneg_left hF (sub_nonneg.2 hx)]
    --> ⊢ F * rexp (-X / s + z.re / s) ≤ 4 * D * rexp (-X / s) * cosh (z.re / s)
    · grw [cosh_eq, ← exp_nonneg (-(z.re / s)), hD, exp_add]; /-> ⊢ 2 * D * (rexp (-X / s) * rexp (z.re / s)) ≤ 4 * D * rexp (-X / s) * ((rexp (z.re / s) + 0) / 2) -/ linarith
  grw [window, neg_mul, size, ← fall]
  --> ⊢ 4 * π * ((X + τ + 2) * rexp ((z.re - X) / 2)) ^ 2 * rexp (-(F + 2 * (z.re - X))) ≤ …
  simp only [mul_pow, mul_assoc, ← exp_nat_mul, ← exp_add]
  --> ⊢ 4 * (π * ((X + τ + 2) ^ 2 * rexp (↑2 * ((z.re - X) / 2) + -(F + 2 * (z.re - X))))) ≤ 4 * (π * ((X + τ + 2) ^ 2 * rexp (X - F + -z.re)))
  exact le_of_eq (by ring_nf)

/-! ### Finitely many nodes -/

theorem exists_mem_cell {x : ℝ} (hc : 0 < c) (h₀ : 0 ≤ x) (h : x < c * N) : ∃ i < N, x ∈ cell c i :=
  ⟨⌊x / c⌋₊, (Nat.floor_lt (by positivity)).2 ((div_lt_iff₀' hc).2 h),
    (le_div_iff₀' hc).1 (Nat.floor_le (by positivity)),
    (div_le_iff₀' hc).1 (Nat.lt_succ_floor _).le⟩

/-- The midpoint rule with `N` nodes. On cell `i` of a finer division, the continuation is at most
`v` plus `P i`, and beyond the cells it is exponentially small. -/
theorem norm_midpoint_le_cells {v : ℂ → ℝ} {P : ℕ → ℝ} {e : ℝ} {K : ℕ} (h : Strip τ b f)
    (he : ∀ x, f (-x) = f x) (hc : 0 < c) (fine : 0 < e) (same : c * N = e * K)
    (hC : 0 ≤ C) (hC' : 0 ≤ C') (hP : ∀ i < K, 0 ≤ P i) (hv : ∀ z, 0 ≤ v z ∧ v (-z) = v z)
    (hA : ∀ y, |y| < τ → MassLe (fun x => v (x + y * I)) (2 * A))
    (near : ∀ i < K, ∀ z : ℂ, z.re ∈ cell e i → |z.im| < τ → b z ≤ v z + P i)
    (far : ∀ z : ℂ, c * N ≤ z.re → |z.im| < τ → b z ≤ C * exp (-z.re))
    (real : ∀ x, c * N ≤ x → ‖f x‖ ≤ C' * exp (-x)) :
    ‖(∫ x in 0..c * N, f x) - c * ∑ i ∈ range N, f (midNode c i)‖ ≤
      2 * geomTail (2 * π * τ / c) 1 * (A + ∑ i ∈ range K, e * P i + C * exp (-(c * N))) +
        C' * (exp (-(c * N)) + c * geomTail c N) := by
  let steps (x : ℝ) := ∑ i ∈ range K, (cell e i).indicator (fun _ => P i) x
  let tail (x : ℝ) := C * (Set.Ici (c * N)).indicator (fun x => exp (-x)) x
  have pos (x i) (hi : i ∈ range K) : 0 ≤ (cell e i).indicator (fun _ => P i) x :=
    Set.indicator_nonneg (fun _ _ => hP i (mem_range.1 hi)) x
  --> pos : ∀ (x : ℝ), ∀ i ∈ range K, 0 ≤ (cell e i).indicator (fun x => P i) x
  have pos' (x) : 0 ≤ steps x ∧ 0 ≤ tail x :=
    ⟨sum_nonneg (pos x), mul_nonneg hC (Set.indicator_nonneg (fun _ _ => exp_nonneg _) x)⟩
  have int (i) (_ : i ∈ range K) : Integrable ((cell e i).indicator fun _ => P i) :=
    continuous_const.integrableOn_Icc.integrable_indicator measurableSet_Icc
  --> int : ∀ i ∈ range K, Integrable ((cell e i).indicator fun x => P i) volume
  have mass : MassLe (fun x => steps x + tail x) (∑ i ∈ range K, e * P i + C * exp (-(c * N))) :=
    .add ⟨integrable_finsetSum _ int, by
        --> ⊢ ∫ (x : ℝ), steps x ≤ ∑ i ∈ range K, e * P i
        rw [integral_finsetSum _ int]; /-> ⊢ ∑ i ∈ range K, ∫ (a : ℝ), (cell e i).indicator (fun x => P i) a ≤ ∑ i ∈ range K, e * P i -/ simp [cell, mul_add, fine.le]⟩
      (.const_mul
        ⟨((integrableOn_exp_neg_Ioi _).congr_set_ae Ioi_ae_eq_Ici.symm).integrable_indicator
            measurableSet_Ici,
          by simp [integral_indicator, integral_Ici_eq_integral_Ioi, integral_exp_Iic]⟩ hC)
  -- These bounds and their mirror images cover the whole strip.
  have strip := strip_of_even h he
    (b' := fun z => v z + (steps z.re + tail z.re + (steps (-z.re) + tail (-z.re))))
    (fun z => by simp [(hv z).2, add_comm]) fun z h₀ hz => by
      --> z : ℂ;  h₀ : 0 ≤ z.re;  hz : |z.im| < τ
      --> ⊢ b z ≤ v z + (steps z.re + tail z.re + (steps (-z.re) + tail (-z.re)))
      obtain l | l := lt_or_ge z.re (c * N)
      --> l : z.re < c * ↑N
      · obtain ⟨i, hi, m⟩ := exists_mem_cell fine h₀ (same ▸ l)
        --> i : ℕ;  hi : i < K;  m : z.re ∈ cell e i
        have : P i ≤ steps z.re := by simpa [m] using single_le_sum (pos z.re) (mem_range.2 hi)
        linarith [near i hi z m hz, pos' z.re, pos' (-z.re)]
      --> l : c * ↑N ≤ z.re
      · have : b z ≤ tail z.re := by simpa [tail, l] using far z l hz
        linarith [(hv z).1, pos' z.re, pos' (-z.re)]
  -- The function also falls fast enough for the endless rule.
  --> strip : Strip τ (fun z => v z + (steps z.re + tail z.re + (steps (-z.re) + tail (-z.re)))) f
  obtain ⟨B, hB⟩ := (isCompact_Icc (a := 0) (b := c * N)).bddAbove_image
    (h.continuous.norm.mul (continuous_pow 2)).continuousOn
  --> B : ℝ;  hB : B ∈ upperBounds (((fun x => ‖f x‖) * fun a => a ^ 2) '' Set.Icc 0 (c * ↑N))
  obtain ⟨i, -, key⟩ := norm_midpoint_le (C := max B (C' * 2)) strip
    (fun y hy => by simpa using (hA y hy).add (mass.add mass.comp_neg)) he (fun x => by
      --> x : ℝ  ⊢ ‖f x‖ * x ^ 2 ≤ max B (C' * 2)
      rw [← sq_abs, ← abs_by_cases (f · = f x) rfl (he x)]
      --> ⊢ ‖f |x|‖ * |x| ^ 2 ≤ max B (C' * 2)
      obtain l | l := le_total |x| (c * N)
      --> l : |x| ≤ c * ↑N
      · exact le_max_of_le_left (hB ⟨_, ⟨abs_nonneg x, l⟩, rfl⟩)
      --> l : c * ↑N ≤ |x|
      · grw [← le_max_right, real _ l, sq_le_exp_abs one_pos]; simp [exp_neg, field]) hc
  -- Finally we drop the ends of the sum and of the integral.
  --> i : Integrable f volume
  --> key : ‖(∫ (x : ℝ), f x) / 2 - ↑c * ∑' (n : ℕ), f (midNode c n)‖ ≤ (2 * A + (∑ i ∈ range K, e * P i + C * rexp (-(c * ↑N)) + (∑ i ∈ range K, e * P i + C * rexp (-(c * ↑N))))) * geomTail (2 * π * τ / c) 1
  have sum := (norm_tsum_sub_le_geomTail (u := fun n => f (midNode c n)) (C := C') (N := N) hc
    fun n hn => by grw [real _ (by grw [← mul_le_midNode hc, hn]), ← mul_le_midNode hc]).2
  --> sum : ‖∑' (n : ℕ), f (midNode c n) - ∑ n ∈ range N, f (midNode c n)‖ ≤ C' * geomTail c N
  have rest := norm_integral_le_of_norm_le ((integrableOn_exp_neg_Ioi (c * N)).const_mul C')
    ((ae_restrict_mem measurableSet_Ioi).mono fun x hx => real x hx.le)
  --> rest : ‖∫ (x : ℝ) in Set.Ioi (c * ↑N), f x‖ ≤ ∫ (x : ℝ) in Set.Ioi (c * ↑N), C' * rexp (-x)
  rw [integral_const_mul, integral_exp_neg_Ioi] at rest
  --> rest : ‖∫ (x : ℝ) in Set.Ioi (c * ↑N), f x‖ ≤ C' * rexp (-(c * ↑N))
  rw [integral_of_even i he] at key
  --> key : ‖(2 * ∫ (x : ℝ) in Set.Ioi 0, f x) / 2 - ↑c * ∑' (n : ℕ), f (midNode c n)‖ ≤ …
  rw [← intervalIntegral.integral_Ioi_sub_Ioi i.integrableOn (by positivity)]
  --> ⊢ ‖∫ (x : ℝ) in Set.Ioi 0, f x ∂volume - ∫ (x : ℝ) in Set.Ioi (c * ↑N), f x ∂volume - ↑c * ∑ i ∈ range N, f (midNode c i)‖ ≤ …
  convert norm_sub_le_of_le
    (norm_add_le_of_le key (norm_mul_le_of_le (Complex.norm_of_nonneg hc.le).le sum)) rest using 1
  --> ⊢ … = ‖(2 * ∫ (x : ℝ) in Set.Ioi 0, f x) / 2 - ↑c * ∑' (n : ℕ), f (midNode c n) + ↑c * (∑' (n : ℕ), f (midNode c n) - ∑ n ∈ range N, f (midNode c n)) - ∫ (x : ℝ) in Set.Ioi (c * ↑N), f x‖
  · congr 1; /-> ⊢ ∫ (x : ℝ) in Set.Ioi 0, f x ∂volume - ∫ (x : ℝ) in Set.Ioi (c * ↑N), f x ∂volume - ↑c * ∑ i ∈ range N, f (midNode c i) = (2 * ∫ (x : ℝ) in Set.Ioi 0, f x) / 2 - ↑c * ∑' (n : ℕ), f (midNode c n) + ↑c * (∑' (n : ℕ), f (midNode c n) - ∑ n ∈ range N, f (midNode c n)) - ∫ (x : ℝ) in Set.Ioi (c * ↑N), f x -/ ring
  --> ⊢ … = (2 * A + (∑ i ∈ range K, e * P i + C * rexp (-(c * ↑N)) + (∑ i ∈ range K, e * P i + C * rexp (-(c * ↑N))))) * geomTail (2 * π * τ / c) 1 + c * (C' * geomTail c N) + C' * rexp (-(c * ↑N))
  · ring

/-- A small change of the integrand costs twice, in the integral and in the sum. -/
theorem integral_le_of_near {F : ℝ → ℝ} {D : ℕ → ℝ} (hc : 0 < c) (hf : Continuous f)
    (h : ‖(∫ x in 0..c * N, f x) - c * ∑ i ∈ range N, f (midNode c i)‖ ≤ A)
    (near : ∀ i < N, ∀ x ∈ cell c i, |F x - (f x).re| ≤ D i) (hF : Measurable F) :
    ∫ x in 0..c * N, F x ≤
      c * ∑ i ∈ range N, F (midNode c i) + (A + 2 * ∑ i ∈ range N, c * D i) := by
  obtain ⟨i, int⟩ := integral_le_steps (g := fun x => F x - (f x).re) hc
    (fun i hi => .of_bound measure_Icc_lt_top
      (by fun_prop) (D i) ((ae_restrict_mem measurableSet_Icc).mono (near i hi)))
    fun i hi x m => le_of_abs_le (near i hi x m)
  --> i : IntervalIntegrable (fun x => F x - (f x).re) volume 0 (c * ↑N)
  --> int : ∫ (t : ℝ) in 0..c * ↑N, F t - (f t).re ≤ ∑ k ∈ range N, c * D k
  have sum := sum_le_sum fun i hi =>
    neg_le_of_abs_le (near i (mem_range.1 hi) _ (midNode_mem_cell hc i))
  --> sum : ∑ i ∈ range N, -D i ≤ ∑ i ∈ range N, (F (midNode c i) - (f (midNode c i)).re)
  have split :=
    intervalIntegral.integral_add i ((Complex.continuous_re.comp' hf).intervalIntegrable _ _)
  --> split : ∫ (x : ℝ) in 0..c * ↑N, F x - (f x).re + (f x).re = (∫ (x : ℝ) in 0..c * ↑N, F x - (f x).re) + ∫ (x : ℝ) in 0..c * ↑N, (f x).re
  have re := Complex.reCLM.intervalIntegral_comp_comm
    (hf.intervalIntegrable (μ := volume) 0 (c * N))
  --> re : ∫ (x : ℝ) in 0..c * ↑N, Complex.reCLM (f x) = Complex.reCLM (∫ (x : ℝ) in 0..c * ↑N, f x)
  replace h := (Complex.re_le_norm _).trans h
  --> h : ((∫ (x : ℝ) in 0..c * ↑N, f x) - ↑c * ∑ i ∈ range N, f (midNode c i)).re ≤ A
  simp only [sub_add_cancel, Complex.reCLM_apply, Complex.sub_re, Complex.re_ofReal_mul,
    Complex.re_sum, sum_sub_distrib, sum_neg_distrib, ← mul_sum] at *
  --> re : ∫ (x : ℝ) in 0..c * ↑N, (f x).re = (∫ (x : ℝ) in 0..c * ↑N, f x).re
  --> int : ∫ (t : ℝ) in 0..c * ↑N, F t - (f t).re ≤ c * ∑ i ∈ range N, D i
  --> sum : -∑ x ∈ range N, D x ≤ ∑ x ∈ range N, F (midNode c x) - ∑ x ∈ range N, (f (midNode c x)).re
  --> split : ∫ (x : ℝ) in 0..c * ↑N, F x = (∫ (x : ℝ) in 0..c * ↑N, F x - (f x).re) + ∫ (x : ℝ) in 0..c * ↑N, (f x).re
  --> h : (∫ (x : ℝ) in 0..c * ↑N, f x).re - c * ∑ i ∈ range N, (f (midNode c i)).re ≤ A
  --> ⊢ ∫ (x : ℝ) in 0..c * ↑N, F x ≤ c * ∑ i ∈ range N, F (midNode c i) + (A + 2 * (c * ∑ i ∈ range N, D i))
  linear_combination split + int + re + h + c * sum

end Jellium.Sharp.Grid

end

end Jellium.Upper.Sharp.Quadrature.Window

section Jellium.Upper.Sharp.Quadrature.Spectrum

/-!
# Plancherel's theorem for waves on concentric spheres

A field whose wave vectors lie on finitely many spheres falls only like `1 / r`. So we multiply it
by a taper, `jumpHat`, which thickens the spheres until they touch. Along a ray, the product is then
an ordinary Fourier integral. The spheres are orthogonal in the mean over all rays, and no sphere
has frequencies above its outer radius. This bounds the norm of the field at complex distances.

Sphere `j` has the radius `(2 j + 1) δ`, and the amplitude `g j ω` in the direction `ω`. The taper
is

    4 sin² (δ z / 2) / i z.

It is the Fourier transform of a *jump*, and so spreads each frequency by up to `δ`.

## Main statement

* `massLe_rayField`: the squared norm of the tapered field, along a line of complex distances.
-/

open MeasureTheory Finset Real Jellium.Math Jellium.Dipoles
open Complex (I)
open scoped Shortcuts ComplexConjugate RealInnerProductSpace FourierTransform

noncomputable section

namespace Jellium.Sharp.Grid

variable {δ Q q q' t k κ τ y : ℝ} {J : ℕ}

/-- The indicator of an interval of length `δ`, which starts at `t`. -/
def pulse (δ t : ℝ) : ℝ → ℂ := (Set.Ioc t (t + δ)).indicator 1

/-- The sign of `k - t`, within the distance `δ` of `t`. -/
def jump (δ t k : ℝ) : ℂ := pulse δ t k - pulse δ (t - δ) k

/-- The overlap of two jumps, a distance `t` apart. -/
def echo (δ t : ℝ) : ℝ := 4 * max (δ - |t|) 0 - max (2 * δ - |t|) 0

/-- The mean overlap of two jumps, if their distance is the projection of a vector of length `κ` on
a random ray. -/
def meanEcho (δ κ : ℝ) : ℝ := ∫ c, echo δ (κ * c) ∂heightMeasure

/-- The Fourier transform of the jump, which starts like `-i δ² z`. -/
def jumpHat (δ : ℝ) (z : ℂ) : ℂ := ∫ k in .Ioc 0 δ, (.exp (-z * I * k) - .exp (-z * I * (k - δ)))

@[fun_prop]
theorem continuous_meanEcho : Continuous (meanEcho δ) := by unfold meanEcho echo; /-> ⊢ Continuous fun κ => ∫ (c : ℝ), 4 * max (δ - |κ * c|) 0 - max (2 * δ - |κ * c|) 0 ∂heightMeasure -/ fun_prop

@[fun_prop]
theorem differentiable_jumpHat : Differentiable ℂ (jumpHat δ) := differentiable_mean (by fun_prop)

@[fun_prop]
theorem continuous_jumpHat : Continuous (jumpHat δ) := differentiable_jumpHat.continuous

theorem isBdd_jump {X : Type} [MeasurableSpace X] (t k : X → ℝ) (ht : Measurable t := by fun_prop)
    (hk : Measurable k := by fun_prop) : IsBdd fun x => jump δ (t x) (k x) := by
  refine .sub ?_ ?_ <;>
    exact ⟨.ite ((measurableSet_lt (by fun_prop) hk).inter (measurableSet_le hk (by fun_prop)))
        measurable_const measurable_const, 1,
      fun _ => (norm_indicator_le_norm_self _ _).trans norm_one.le⟩

theorem jump_eq_zero (h : |t| + δ ≤ Q) (hk : k ∉ Set.Ioc (-Q) Q) : jump δ t k = 0 := by
  rw [jump, pulse, pulse, Set.indicator_of_notMem, Set.indicator_of_notMem] <;> grind

/-- The integral of a power of the positive part. -/
theorem integral_ramp (ht : 0 ≤ t) (n : ℕ) (κ : ℝ) :
    ∫ x in 0..κ, max (t - x) 0 ^ (n + 1) = (t ^ (n + 2) - max (t - κ) 0 ^ (n + 2)) / (n + 2) := by
  have e (a : ℝ) : ∫ x in 0..a, max x 0 ^ (n + 1) = max a 0 ^ (n + 2) / (n + 2) := by
    obtain h | h := le_total 0 a
    --> h : 0 ≤ a
    · rw [intervalIntegral.integral_congr (g := (· ^ (n + 1))) fun x m => by simp_all]
      --> ⊢ ∫ (x : ℝ) in 0..a, x ^ (n + 1) = max a 0 ^ (n + 2) / (↑n + 2)
      simp [h, add_assoc, one_add_one_eq_two]
    --> h : a ≤ 0
    · rw [intervalIntegral.integral_congr (g := 0) fun x m => by simp_all]; /-> ⊢ ∫ (x : ℝ) in 0..a, 0 x = max a 0 ^ (n + 2) / (↑n + 2) -/ simp [h]
  rw [intervalIntegral.integral_comp_sub_left (max · 0 ^ (n + 1)),
      ← intervalIntegral.integral_interval_sub_left (a := 0), e, e, sub_zero, max_eq_left ht,
      sub_div] <;>
    exact Continuous.intervalIntegrable (by fun_prop) _ _

/-- The one-dimensional spectrum, along the ray `x.1`, of the sphere with the radius `q`. -/
def raySpectrum (δ q : ℝ) (g : Dir → ℂ) (x : Dir × ℝ) : ℂ :=
  ∫ ω, g ω * jump δ ⟪q • ω.1, x.1⟫ x.2 ∂𝕊

theorem isBdd_raySpectrum {g : Dir → ℂ} (hg : Continuous g) : IsBdd (raySpectrum δ q g) :=
  isBdd_mean ((IsBdd.comp ⟨hg.measurable, hg.bounded_above_of_compact_support (.of_compactSpace _)⟩
    Prod.snd).mul
    (isBdd_jump (fun p : (Dir × ℝ) × Dir => ⟪q • p.2.1, p.1.1⟫) (·.1.2)))

theorem abs_inner_add_le (h : |q| + δ ≤ Q) (ω e : Dir) : |⟪q • ω.1, e⟫| + δ ≤ Q := by
  grw [e.abs_inner_le, ω.norm_smul, h]

/-- Plancherel's theorem along a complex line, for a bounded spectrum `ψ` with frequencies up to
`Q`. -/
theorem massLe_transform {ψ : ℝ → ℂ} (hψ : IsBdd ψ) (Q y : ℝ) :
    MassLe (fun x => ‖∫ k in .Ioc (-Q) Q, .exp (-(x + y * I) * I * k) * ψ k‖ ^ 2)
      (2 * π * ∫ k in .Ioc (-Q) Q, exp (2 * y * k) * ‖ψ k‖ ^ 2) := by
  have m : MeasurableSet (Set.Ioc (-Q) Q) := measurableSet_Ioc
  have i : IntegrableOn (fun k => exp (y * k) * ψ k) (.Ioc (-Q) Q) := hψ.integrable_mul hasMean
  have n := (NormLe.indicator_iff m).2 (.of_sq_le i.1 (F := fun k => exp (2 * y * k) * ‖ψ k‖ ^ 2)
    (by simpa [Complex.norm_exp, ← sq] using ((hψ.mul hψ).integrable_mul
      (hasMean (μ := volume.restrict (.Ioc (-Q) Q)) (f := fun k => (exp (2 * y * k) : ℂ)))).norm)
    (.of_forall (by simp [Complex.norm_exp, mul_pow, ← exp_nat_mul, mul_assoc])) le_rfl)
  --> n : NormLe volume ((Set.Ioc (-Q) Q).indicator fun k => ↑(rexp (y * k)) * ψ k) √(∫ (x : ℝ) in Set.Ioc (-Q) Q, rexp (2 * y * x) * ‖ψ x‖ ^ 2 ∂volume)
  have ae := fourier_toLp_ae_eq (i.integrable_indicator m) n.memLp
  --> ae : ↑↑(𝓕 (MemLp.toLp ((Set.Ioc (-Q) Q).indicator fun k => ↑(rexp (y * k)) * ψ k) ⋯)) =ᵐ[volume] 𝓕 ((Set.Ioc (-Q) Q).indicator fun k => ↑(rexp (y * k)) * ψ k)
  have l := (Lp.memLp _).ae_eq ae
  --> l : MemLp (𝓕 ((Set.Ioc (-Q) Q).indicator fun k => ↑(rexp (y * k)) * ψ k)) 2 volume
  have key : NormLe _ _ _ := ⟨l,
    le_of_eq_of_le (by
      --> ⊢ √(∫ (x : ℝ), ‖𝓕 ((Set.Ioc (-Q) Q).indicator fun k => ↑(rexp (y * k)) * ψ k) x‖ ^ 2) = √(∫ (x : ℝ), ‖(Set.Ioc (-Q) Q).indicator (fun k => ↑(rexp (y * k)) * ψ k) x‖ ^ 2 ∂volume)
      rw [← norm_toLp_two l, ← MemLp.toLp_congr (Lp.memLp _) l ae, Lp.toLp_coeFn,
        Lp.norm_fourier_eq, norm_toLp_two]) n.le⟩
  -- Along the line, this is the ordinary Fourier transform of `exp (y k) ψ k`.
  --> key : NormLe volume (𝓕 ((Set.Ioc (-Q) Q).indicator fun k => ↑(rexp (y * k)) * ψ k)) √(∫ (x : ℝ) in Set.Ioc (-Q) Q, rexp (2 * y * x) * ‖ψ x‖ ^ 2 ∂volume)
  have e (x : ℝ) : ∫ k in .Ioc (-Q) Q, .exp (-(x + y * I) * I * k) * ψ k =
      𝓕 ((Set.Ioc (-Q) Q).indicator fun k => exp (y * k) * ψ k) (x / (2 * π)) := by
    rw [fourier_real_eq_integral_exp_smul, ← integral_indicator m]
    --> ⊢ ∫ (x_1 : ℝ), (Set.Ioc (-Q) Q).indicator (fun k => …) x_1 ∂volume = ∫ (v : ℝ), Complex.exp (↑(-2 * π * v * (x / (2 * π))) * I) • (Set.Ioc (-Q) Q).indicator (fun k => ↑(rexp (y * k)) * ψ k) v
    congr with k
    --> k : ℝ
    --> ⊢ (Set.Ioc (-Q) Q).indicator … k = Complex.exp (↑(-2 * π * k * (x / (2 * π))) * I) • (Set.Ioc (-Q) Q).indicator (fun k => ↑(rexp (y * k)) * ψ k) k
    simp only [Set.indicator, smul_eq_mul, mul_ite, mul_zero, ← mul_assoc, Complex.ofReal_exp,
      ← Complex.exp_add]
    --> ⊢ (if k ∈ Set.Ioc (-Q) Q then … else 0) = if k ∈ Set.Ioc (-Q) Q then Complex.exp (↑(-2 * π * k * (x / (2 * π))) * I + ↑(y * k)) * ψ k else 0
    congr 3
    --> ⊢ -(↑x + ↑y * I) * I * ↑k = ↑(-2 * π * k * (x / (2 * π))) * I + ↑(y * k)
    push_cast
    --> ⊢ -(↑x + ↑y * I) * I * ↑k = -2 * ↑π * ↑k * (↑x / (2 * ↑π)) * I + ↑y * ↑k
    field_simp
    --> ⊢ -(I * (↑x + ↑y * I) * ↑k) = ↑k * (-(↑x * I) + ↑y)
    linear_combination (-y * k) * Complex.I_sq
  simp only [e]
  --> ⊢ MassLe (fun x => ‖𝓕 ((Set.Ioc (-Q) Q).indicator fun k => ↑(rexp (y * k)) * ψ k) (x / (2 * π))‖ ^ 2) …
  refine ⟨key.integrable_sq.comp_div two_pi_pos.ne', ?_⟩
  --> ⊢ ∫ (x : ℝ), … ≤ 2 * π * …
  grw [Measure.integral_comp_div (‖𝓕 (_ : ℝ → ℂ) ·‖ ^ 2), smul_eq_mul, key.integral_le,
    abs_of_pos two_pi_pos, sq_sqrt (by positivity)]

variable (hδ : 0 < δ)
include hδ

theorem integral_jump_mul {F : ℝ → ℂ} (h : |t| + δ ≤ Q) (hF : IntegrableOn F (.Ioc (-Q) Q)) :
    ∫ k in .Ioc (-Q) Q, jump δ t k * F k =
      (∫ k in .Ioc t (t + δ), F k) - ∫ k in .Ioc (t - δ) (t - δ + δ), F k := by
  simp only [jump, pulse, sub_mul, ← Set.indicator_mul_left, Pi.one_apply, one_mul]
  --> ⊢ ∫ (k : ℝ) in Set.Ioc (-Q) Q, (Set.Ioc t (t + δ)).indicator (fun j => F j) k - (Set.Ioc (t - δ) (t - δ + δ)).indicator (fun j => F j) k = (∫ (j : ℝ) in Set.Ioc t (t + δ), F j) - ∫ (j : ℝ) in Set.Ioc (t - δ) (t - δ + δ), F j
  rw [integral_sub (hF.indicator measurableSet_Ioc) (hF.indicator measurableSet_Ioc)]
  --> ⊢ (∫ (a : ℝ) in Set.Ioc (-Q) Q, (Set.Ioc t (t + δ)).indicator F a) - ∫ (a : ℝ) in Set.Ioc (-Q) Q, … F a = …
  simp only [setIntegral_indicator measurableSet_Ioc]
  --> ⊢ (∫ (x : ℝ) in Set.Ioc (-Q) Q ∩ Set.Ioc t (t + δ), F x) - ∫ (x : ℝ) in Set.Ioc (-Q) Q ∩ Set.Ioc (t - δ) (t - δ + δ), F x = (∫ (x : ℝ) in Set.Ioc t (t + δ), F x) - ∫ (x : ℝ) in Set.Ioc (t - δ) (t - δ + δ), F x
  congr 3 <;> grind

theorem integral_jump_jump (h : |t| + δ ≤ Q) (t' : ℝ) :
    ∫ k in .Ioc (-Q) Q, jump δ t k * jump δ t' k = echo δ (t - t') := by
  have e (a b) : ∫ k in .Ioc a (a + δ), pulse δ b k = max (δ - |a - b|) 0 := by
    simp [pulse, setIntegral_indicator, Set.Ioc_inter_Ioc]; /-> ⊢ max (min (a + δ) (b + δ) - max a b) 0 = max (δ - |a - b|) 0 -/ grind
  have i (a b) : IntegrableOn (pulse δ b) (.Ioc a (a + δ)) :=
    (integrable_const 1).indicator measurableSet_Ioc
  rw [integral_jump_mul hδ h (integrable_of_isBdd (isBdd_jump (fun _ => t') (·)))]
  --> ⊢ (∫ (k : ℝ) in Set.Ioc t (t + δ), jump δ t' k) - ∫ (k : ℝ) in Set.Ioc (t - δ) (t - δ + δ), jump δ t' k = ↑(echo δ (t - t'))
  simp only [jump, integral_sub (i _ _) (i _ _), e, sub_sub_sub_cancel_right, echo]
  --> ⊢ ↑(max (δ - |t - t'|) 0) - ↑(max (δ - |t - (t' - δ)|) 0) - (↑(max (δ - |t - δ - t'|) 0) - ↑(max (δ - |t - t'|) 0)) = ↑(4 * max (δ - |t - t'|) 0 - max (2 * δ - |t - t'|) 0)
  norm_cast; /-> ⊢ max (δ - |t - t'|) 0 - max (δ - |t - (t' - δ)|) 0 - (max (δ - |t - δ - t'|) 0 - max (δ - |t - t'|) 0) = 4 * max (δ - |t - t'|) 0 - max (2 * δ - |t - t'|) 0 -/ grind (splits := 20)

/-- The Fourier transform of a jump at `t`. -/
theorem integral_jump_exp (h : |t| + δ ≤ Q) (z : ℂ) :
    ∫ k in .Ioc (-Q) Q, jump δ t k * .exp (-z * I * k) = jumpHat δ z * .exp (-z * I * t) := by
  have e (F : ℝ → ℂ) (a) : ∫ k in .Ioc a (a + δ), F k = ∫ k in .Ioc 0 δ, F (a + k) := by
    simp [← intervalIntegral.integral_of_le, hδ.le]
  rw [integral_jump_mul hδ h hasMean, e, e, ← integral_sub hasMean hasMean, jumpHat,
    ← integral_mul_const]
  --> ⊢ ∫ (a : ℝ) in Set.Ioc 0 δ, Complex.exp (-z * I * ↑(t + a)) - Complex.exp (-z * I * ↑(t - δ + a)) = ∫ (a : ℝ) in Set.Ioc 0 δ, (Complex.exp (-z * I * ↑a) - Complex.exp (-z * I * (↑a - ↑δ))) * Complex.exp (-z * I * ↑t)
  congr with k
  --> k : ℝ
  --> ⊢ Complex.exp (-z * I * ↑(t + k)) - Complex.exp (-z * I * ↑(t - δ + k)) = (Complex.exp (-z * I * ↑k) - Complex.exp (-z * I * (↑k - ↑δ))) * Complex.exp (-z * I * ↑t)
  simp only [sub_mul, ← Complex.exp_add]
  --> ⊢ … = Complex.exp (-z * I * ↑k + -z * I * ↑t) - Complex.exp (-z * I * (↑k - ↑δ) + -z * I * ↑t)
  push_cast
  --> ⊢ Complex.exp (-z * I * (↑t + ↑k)) - Complex.exp (-z * I * (↑t - ↑δ + ↑k)) = …
  ring_nf

/-- The modulus of the transform of a jump. -/
theorem norm_jumpHat (z : ℂ) : ‖jumpHat δ z‖ = 4 * ‖((δ / 2 : ℝ) * z).sin‖ ^ 2 / ‖z‖ := by
  obtain rfl | h := eq_or_ne z 0
  --> ⊢ ‖jumpHat δ 0‖ = 4 * ‖Complex.sin (↑(δ / 2) * 0)‖ ^ 2 / ‖0‖
  · simp [jumpHat]
  --> h : z ≠ 0
  suffices jumpHat δ z = 4 * ((δ / 2 : ℝ) * z).sin ^ 2 / (z * I) by simp [this]
  have ne : -z * I ≠ 0 := by simpa
  simp only [jumpHat, mul_sub, Complex.exp_sub]
  --> ⊢ ∫ (k : ℝ) in Set.Ioc 0 δ, Complex.exp (-z * I * ↑k) - Complex.exp (-z * I * ↑k) / Complex.exp (-z * I * ↑δ) = …
  rw [integral_sub hasMean hasMean, integral_div, ← intervalIntegral.integral_of_le hδ.le,
    integral_exp_mul_complex ne, Complex.sin_sq, Complex.cos_sq, Complex.cos]
  --> ⊢ (Complex.exp (-z * I * ↑δ) - Complex.exp (-z * I * ↑0)) / (-z * I) - (Complex.exp (-z * I * ↑δ) - Complex.exp (-z * I * ↑0)) / (-z * I) / Complex.exp (-z * I * ↑δ) = 4 * (1 - (1 / 2 + (Complex.exp (2 * (↑(δ / 2) * z) * I) + Complex.exp (-(2 * (↑(δ / 2) * z)) * I)) / 2 / 2)) / (z * I)
  simp [Complex.exp_neg]
  --> ⊢ ((Complex.exp (z * I * ↑δ))⁻¹ - 1) / -(z * I) - ((Complex.exp (z * I * ↑δ))⁻¹ - 1) / -(z * I) * Complex.exp (z * I * ↑δ) = 4 * (1 - (2⁻¹ + (Complex.exp (2 * (↑δ / 2 * z) * I) + (Complex.exp (2 * (↑δ / 2 * z) * I))⁻¹) / 2 / 2)) / (z * I)
  field_simp
  --> ⊢ (1 - Complex.exp (z * I * ↑δ)) * (-1 - -Complex.exp (z * I * ↑δ)) * 2 ^ 2 = 4 * (Complex.exp (z * I * ↑δ) * 2 ^ 2 - (Complex.exp (z * I * ↑δ) * 2 + (Complex.exp (z * I * ↑δ) ^ 2 + 1)))
  ring_nf

/-- The mean overlap of two jumps in closed form. It vanishes from `κ = 2 δ` on. -/
theorem mul_meanEcho (hκ : 0 ≤ κ) :
    κ * meanEcho δ κ = max (2 * δ - κ) 0 ^ 2 / 2 - 2 * max (δ - κ) 0 ^ 2 := by
  have i {f : ℝ → ℝ} {a b} (h : Continuous f) := h.intervalIntegrable (μ := volume) a b
  --> i : ∀ {f : ℝ → ℝ} {a b : ℝ}, Continuous f → IntervalIntegrable f volume a b
  have c : Continuous (echo δ) := by unfold echo; /-> ⊢ Continuous fun t => 4 * max (δ - |t|) 0 - max (2 * δ - |t|) 0 -/ fun_prop
  have even : ∫ x in -κ..0, echo δ x = ∫ x in 0..κ, echo δ x := by
    simpa [echo] using (intervalIntegral.integral_comp_neg (a := 0) (b := κ) (echo δ)).symm
  rw [meanEcho, mean_height, mul_smul_comm, intervalIntegral.mul_integral_comp_mul_left, mul_neg,
    mul_one, ← intervalIntegral.integral_add_adjacent_intervals (b := 0) (i c) (i c), even,
    intervalIntegral.integral_congr (g := fun x => 4 * max (δ - x) 0 ^ 1 - max (2 * δ - x) 0 ^ 1)
      fun x m => by simp_all [echo, abs_of_nonneg],
    intervalIntegral.integral_sub (i (by fun_prop)) (i (by fun_prop)),
    intervalIntegral.integral_const_mul, integral_ramp hδ.le, integral_ramp (by positivity)]
  --> ⊢ 2⁻¹ • (4 * ((δ ^ (0 + 2) - max (δ - κ) 0 ^ (0 + 2)) / (↑0 + 2)) - ((2 * δ) ^ (0 + 2) - max (2 * δ - κ) 0 ^ (0 + 2)) / (↑0 + 2) + (4 * ((δ ^ (0 + 2) - max (δ - κ) 0 ^ (0 + 2)) / (↑0 + 2)) - ((2 * δ) ^ (0 + 2) - max (2 * δ - κ) 0 ^ (0 + 2)) / (↑0 + 2))) = …
  norm_num; /-> ⊢ 1 / 2 * (4 * ((δ ^ 2 - max (δ - κ) 0 ^ 2) / 2) - ((2 * δ) ^ 2 - max (2 * δ - κ) 0 ^ 2) / 2 + (4 * ((δ ^ 2 - max (δ - κ) 0 ^ 2) / 2) - ((2 * δ) ^ 2 - max (2 * δ - κ) 0 ^ 2) / 2)) = … -/ ring

/-- The row sum for Schur's test, on one sphere. -/
theorem mean_abs_meanEcho (hq : δ ≤ q) (ω : Dir) :
    ∫ ω', |meanEcho δ ‖q • ω.1 - q • ω'.1‖| ∂𝕊 = δ ^ 3 / (3 * q ^ 2) := by
  have pos := hδ.trans_le hq
  --> pos : 0 < q
  let F (c : ℝ) := |meanEcho δ √(2 * q ^ 2 * (1 - c))|
  have chord (ω' : Dir) : |meanEcho δ ‖q • ω.1 - q • ω'.1‖| = F ⟪ω.1, ω'⟫ := by
    rw [← sqrt_sq (norm_nonneg _), norm_sub_sq_real]
    --> ⊢ |meanEcho δ √(‖q • ↑ω‖ ^ 2 - 2 * ⟪q • ↑ω, q • ↑ω'⟫ + ‖q • ↑ω'‖ ^ 2)| = F ⟪↑ω, ↑ω'⟫
    simp only [F, Dir.norm_smul, sq_abs, real_inner_smul_left, real_inner_smul_right]
    --> ⊢ |meanEcho δ √(q ^ 2 - 2 * (q * (q * ⟪↑ω, ↑ω'⟫)) + q ^ 2)| = |meanEcho δ √(2 * q ^ 2 * (1 - ⟪↑ω, ↑ω'⟫))|
    ring_nf
  -- We integrate over the chord `κ`, in place of the cosine.
  have subst := intervalIntegral.integral_deriv_smul_comp (a := 2 * q) (b := 0) (g := F)
    (fun x _ => ((hasDerivAt_pow 2 x).div_const (2 * q ^ 2)).const_sub 1) (by fun_prop)
    (by fun_prop)
  --> subst : ∫ (x : ℝ) in 2 * q..0, -(↑2 * x ^ (2 - 1) / (2 * q ^ 2)) • (F ∘ fun x => 1 - x ^ 2 / (2 * q ^ 2)) x = ∫ (x : ℝ) in 1 - (2 * q) ^ 2 / (2 * q ^ 2)..1 - 0 ^ 2 / (2 * q ^ 2), F x
  rw [show 1 - (2 * q) ^ 2 / (2 * q ^ 2) = -1 by field, zero_pow two_ne_zero, zero_div,
    sub_zero] at subst
  --> subst : … = ∫ (x : ℝ) in -1..1, F x
  simp only [chord]
  --> ⊢ ∫ (ω' : Dir), F ⟪↑ω, ↑ω'⟫ ∂𝕊 = δ ^ 3 / (3 * q ^ 2)
  rw [← integral_map (f := F) (by fun_prop) (by fun_prop), ω.measurePreserving_inner.map_eq,
    mean_height, ← subst, intervalIntegral.integral_symm,
    intervalIntegral.integral_congr
      (g := fun κ => (max (2 * δ - κ) 0 ^ 2 / 2 - 2 * max (δ - κ) 0 ^ 2) / -q ^ 2) fun κ m => ?_,
    intervalIntegral.integral_div,
    intervalIntegral.integral_sub (Continuous.intervalIntegrable (by fun_prop) _ _)
      (Continuous.intervalIntegrable (by fun_prop) _ _),
    intervalIntegral.integral_div, intervalIntegral.integral_const_mul, integral_ramp hδ.le,
    integral_ramp (by positivity), max_eq_right (by linarith), max_eq_right (by linarith)]
  --> ⊢ 2⁻¹ • -((((2 * δ) ^ (1 + 2) - 0 ^ (1 + 2)) / (↑1 + 2) / 2 - 2 * ((δ ^ (1 + 2) - 0 ^ (1 + 2)) / (↑1 + 2))) / -q ^ 2) = δ ^ 3 / (3 * q ^ 2)
  · norm_num; /-> ⊢ -(1 / 2 * (((2 * δ) ^ 3 / 3 / 2 - 2 * (δ ^ 3 / 3)) / -q ^ 2)) = δ ^ 3 / (3 * q ^ 2) -/ field
  --> κ : ℝ;  m : κ ∈ Set.uIcc 0 (2 * q)
  --> ⊢ -(↑2 * κ ^ (2 - 1) / (2 * q ^ 2)) • (F ∘ fun x => 1 - x ^ 2 / (2 * q ^ 2)) κ = (fun κ => (max (2 * δ - κ) 0 ^ 2 / 2 - 2 * max (δ - κ) 0 ^ 2) / -q ^ 2) κ
  rw [Set.uIcc_of_le (by positivity)] at m
  --> m : κ ∈ Set.Icc 0 (2 * q)
  have sign : 0 ≤ κ * meanEcho δ κ := by
    grw [mul_meanEcho hδ m.1, ← show 2 * max (δ - κ) 0 ≤ max (2 * δ - κ) 0 by grind]; /-> ⊢ 0 ≤ (2 * max (δ - κ) 0) ^ 2 / 2 - 2 * max (δ - κ) 0 ^ 2 -/ linarith
  simp only [F, Function.comp, sub_sub_cancel]
  --> ⊢ -(↑2 * κ ^ (2 - 1) / (2 * q ^ 2)) • |meanEcho δ √(2 * q ^ 2 * (κ ^ 2 / (2 * q ^ 2)))| = …
  rw [← mul_meanEcho hδ m.1, ← abs_of_nonneg sign, abs_mul, abs_of_nonneg m.1,
    mul_div_cancel₀ _ (by positivity), sqrt_sq m.1]
  --> ⊢ -(↑2 * κ ^ (2 - 1) / (2 * q ^ 2)) • |meanEcho δ κ| = κ * |meanEcho δ κ| / -q ^ 2
  norm_num; /-> ⊢ -(2 * κ / (2 * q ^ 2) * |meanEcho δ κ|) = κ * |meanEcho δ κ| / -q ^ 2 -/ field

/-- The overlap of two spheres, in the mean over the rays. -/
theorem integral_raySpectrum_mul {g g' : Dir → ℂ} (hg : Continuous g) (hg' : Continuous g')
    (h : |q| + δ ≤ Q) :
    ∫ x, conj (raySpectrum δ q g x) * raySpectrum δ q' g' x ∂.prod 𝕊
        (volume.restrict (.Ioc (-Q) Q)) =
      ∫ ω, conj (g ω.1) * g' ω.2 * meanEcho δ ‖q • ω.1.1 - q' • ω.2.1‖ ∂𝕊² := by
  have real (t k) : conj (jump δ t k) = jump δ t k := by simp [jump, pulse, Set.indicator]
  simp only [raySpectrum, ← integral_conj, ← integral_prod_mul, map_mul, real,
    mul_mul_mul_comm (conj (g _))]
  --> ⊢ ∫ (x : Dir × ℝ), ∫ (z : Dir × Dir), (starRingEnd ℂ) (g z.1) * g' z.2 * (jump δ ⟪q • ↑z.1, ↑x.1⟫ x.2 * jump δ ⟪q' • ↑z.2, ↑x.1⟫ x.2) ∂𝕊.prod 𝕊 ∂… = …
  rw [integral_integral_swap (((isBdd_jump _ _).mul (isBdd_jump _ _)).integrable_mul hasMean)]
  --> ⊢ ∫ (y : Dir × Dir), ∫ (x : Dir × ℝ), (starRingEnd ℂ) (g y.1) * g' y.2 * (jump δ ⟪q • ↑y.1, ↑x.1⟫ x.2 * jump δ ⟪q' • ↑y.2, ↑x.1⟫ x.2) ∂… ∂𝕊.prod 𝕊 = …
  congr with ω
  --> ω : Dir × Dir
  --> ⊢ ∫ (x : Dir × ℝ), (starRingEnd ℂ) (g ω.1) * g' ω.2 * (jump δ ⟪q • ↑ω.1, ↑x.1⟫ x.2 * jump δ ⟪q' • ↑ω.2, ↑x.1⟫ x.2) ∂… = …
  rw [integral_const_mul,
    integral_prod _ (integrable_of_isBdd ((isBdd_jump _ _).mul (isBdd_jump _ _)))]
  --> ⊢ (starRingEnd ℂ) (g ω.1) * g' ω.2 * ∫ (x : Dir), ∫ (y : ℝ) in Set.Ioc (-Q) Q, jump δ ⟪q • ↑ω.1, ↑(x, y).1⟫ (x, y).2 * jump δ ⟪q' • ↑ω.2, ↑(x, y).1⟫ (x, y).2 ∂𝕊 = …
  obtain ⟨n, e⟩ := exists_dir (q • ω.1.1 - q' • ω.2.1)
  --> n : Dir;  e : ‖q • ↑ω.1 - q' • ↑ω.2‖ • ↑n = q • ↑ω.1 - q' • ↑ω.2
  rw [meanEcho, ← integral_complex_ofReal, ← integral_dir_inner (by unfold echo; fun_prop) n]
  --> ⊢ … = (starRingEnd ℂ) (g ω.1) * g' ω.2 * ∫ (n_1 : Dir), ↑(echo δ (‖q • ↑ω.1 - q' • ↑ω.2‖ * ⟪↑n, ↑n_1⟫)) ∂𝕊
  simp only [integral_jump_jump hδ (abs_inner_add_le h _ _), ← inner_sub_left,
    ← real_inner_smul_left, e]

theorem abs_midNode_add_le {j : ℕ} (h : j < J) : |midNode (2 * δ) j| + δ ≤ 2 * δ * J := by
  grw [abs_of_pos (midNode_pos (by positivity) j), ← Nat.succ_le_of_lt h, midNode]
  --> ⊢ 2 * δ * (1 / 2 + ↑j) + δ ≤ 2 * δ * ↑j.succ
  push_cast; /-> ⊢ 2 * δ * (1 / 2 + ↑j) + δ ≤ 2 * δ * (↑j + 1) -/ linarith

variable {g : ℕ → Dir → ℂ} (hg : ∀ j, Continuous (g j))
include hg

/-- The squared norm of the spectrum, in the mean over the rays. Different spheres are orthogonal,
and the norm of each is bounded by that of its amplitudes. -/
theorem integral_raySpectrum_sq_le (s : Finset ℕ) (hs : s ⊆ range J) :
    ∫ x, ‖∑ j ∈ s, raySpectrum δ (midNode (2 * δ) j) (g j) x‖ ^ 2 ∂.prod 𝕊
        (volume.restrict (.Ioc (-(2 * δ * J)) (2 * δ * J))) ≤
      ∑ j ∈ s, δ ^ 3 / (3 * midNode (2 * δ) j ^ 2) * ∫ ω, ‖g j ω‖ ^ 2 ∂𝕊 := by
  refine (integral_sum_sq (fun i j =>
        integrable_of_isBdd ((isBdd_raySpectrum (hg i)).conjugate.mul (isBdd_raySpectrum (hg j))))
      fun i hi j _ ne => ?_).trans_le (sum_le_sum fun i hi => ?_) <;>
    rw [integral_raySpectrum_mul hδ (hg _) (hg _) (abs_midNode_add_le hδ (mem_range.1 (hs hi)))]
  -- Wave vectors on different spheres are at least `2 δ` apart.
  --> i : ℕ;  hi : i ∈ s;  j : ℕ;  x✝ : j ∈ s;  ne : j ≠ i
  --> ⊢ ∫ (ω : Dir × Dir), (starRingEnd ℂ) (g i ω.1) * g j ω.2 * ↑(meanEcho δ ‖midNode (2 * δ) i • ↑ω.1 - midNode (2 * δ) j • ↑ω.2‖) ∂𝕊.prod 𝕊 = 0
  · have zero {κ} (h : 2 * δ ≤ κ) : meanEcho δ κ = 0 := by
      simpa [h, show δ ≤ κ by linarith, show κ ≠ 0 by linarith] using
        mul_meanEcho (κ := κ) hδ (by linarith)
    refine integral_eq_zero_of_ae (.of_forall fun ω =>
      mul_eq_zero_of_right _ (congrArg _ (zero (le_trans ?_ (abs_norm_sub_norm_le _ _)))))
    --> ω : Dir × Dir  ⊢ 2 * δ ≤ |‖midNode (2 * δ) i • ↑ω.1‖ - ‖midNode (2 * δ) j • ↑ω.2‖|
    have : (1 : ℝ) ≤ |(i : ℝ) - j| := mod_cast Int.one_le_abs (z := i - j) (by omega)
    simp only [Dir.norm_smul, abs_of_pos (midNode_pos (mul_pos two_pos hδ) _)]
    --> ⊢ 2 * δ ≤ |midNode (2 * δ) i - midNode (2 * δ) j|
    simpa [midNode, ← mul_sub, abs_of_pos, hδ]
  -- On one sphere we use Schur's test.
  --> i : ℕ;  hi : i ∈ s
  --> ⊢ (∫ (ω : Dir × Dir), (starRingEnd ℂ) (g i ω.1) * g i ω.2 * ↑(meanEcho δ ‖midNode (2 * δ) i • ↑ω.1 - midNode (2 * δ) i • ↑ω.2‖) ∂𝕊.prod 𝕊).re ≤ δ ^ 3 / (3 * midNode (2 * δ) i ^ 2) * ∫ (ω : Dir), ‖g i ω‖ ^ 2 ∂𝕊
  have hq : δ ≤ midNode (2 * δ) i := by grw [midNode, ← i.cast_nonneg]; /-> ⊢ δ ≤ 2 * δ * (1 / 2 + 0) -/ linarith
  generalize midNode (2 * δ) i = q at hq ⊢
  --> q : ℝ;  hq : δ ≤ q
  --> ⊢ (∫ (ω : Dir × Dir), (starRingEnd ℂ) (g i ω.1) * g i ω.2 * ↑(meanEcho δ ‖q • ↑ω.1 - q • ↑ω.2‖) ∂𝕊.prod 𝕊).re ≤ δ ^ 3 / (3 * q ^ 2) * ∫ (ω : Dir), ‖g i ω‖ ^ 2 ∂𝕊
  let F (ω : Dir × Dir) := ‖g i ω.1‖ ^ 2 * |meanEcho δ ‖q • ω.1.1 - q • ω.2.1‖|
  grw [Complex.re_le_norm,
    norm_integral_le_of_norm_le (g := fun ω => (F ω + F ω.swap) / 2) hasMean
      (.of_forall fun ω => ?_),
    integral_div, integral_add hasMean hasMean, integral_prod_swap, add_self_div_two,
    integral_prod _ hasMean, mul_comm]
  --> ⊢ ∫ (x : Dir), ∫ (y : Dir), F (x, y) ∂𝕊 ∂𝕊 ≤ (∫ (ω : Dir), ‖g i ω‖ ^ 2 ∂𝕊) * (δ ^ 3 / (3 * q ^ 2))
  · simp only [F, integral_const_mul, mean_abs_meanEcho hδ hq, integral_mul_const, le_rfl]
  --> ω : Dir × Dir
  --> ⊢ ‖(starRingEnd ℂ) (g i ω.1) * g i ω.2 * ↑(meanEcho δ ‖q • ↑ω.1 - q • ↑ω.2‖)‖ ≤ (F ω + F ω.swap) / 2
  · simp only [F, Prod.swap, norm_sub_rev (q • ω.2.1), ← add_mul]
    --> ⊢ … ≤ (‖g i ω.1‖ ^ 2 + ‖g i ω.2‖ ^ 2) * |meanEcho δ ‖q • ↑ω.1 - q • ↑ω.2‖| / 2
    grw [← two_mul_le_add_sq]
    --> ⊢ … ≤ 2 * ‖g i ω.1‖ * ‖g i ω.2‖ * |meanEcho δ ‖q • ↑ω.1 - q • ↑ω.2‖| / 2
    simp [mul_assoc]

/-- The field with the amplitudes `g` on `J` spheres, at the complex distance `z` along `e`. -/
def rayField (Δ : ℝ) (J : ℕ) (g : ℕ → Dir → ℂ) (e : Space) (z : ℂ) : ℂ :=
  ∑ j ∈ range J, ∫ ω, g j ω * .exp (-z * I * ⟪midNode Δ j • ω.1, e⟫) ∂𝕊

/-- Along a ray, the tapered field is a Fourier integral. -/
theorem jumpHat_mul_rayField (e : Dir) (z : ℂ) :
    jumpHat δ z * rayField (2 * δ) J g e z =
      ∫ k in .Ioc (-(2 * δ * J)) (2 * δ * J),
        .exp (-z * I * k) * ∑ j ∈ range J, raySpectrum δ (midNode (2 * δ) j) (g j) (e, k) := by
  simp only [rayField, mul_sum]
  --> ⊢ ∑ i ∈ range J, jumpHat δ z * ∫ (ω : Dir), g i ω * Complex.exp (-z * I * ↑⟪midNode (2 * δ) i • ↑ω, ↑e⟫) ∂𝕊 = ∫ (k : ℝ) in …, ∑ i ∈ range J, Complex.exp (-z * I * ↑k) * raySpectrum δ (midNode (2 * δ) i) (g i) (e, k)
  rw [integral_finsetSum _ fun j _ =>
    ((isBdd_raySpectrum (hg j)).comp (e, ·)).integrable_mul hasMean]
  --> ⊢ … = ∑ i ∈ range J, ∫ (a : ℝ) in …, Complex.exp (-z * I * ↑a) * raySpectrum δ (midNode (2 * δ) i) (g i) (e, a) ∂volume
  refine sum_congr rfl fun j hj => ?_
  --> j : ℕ;  hj : j ∈ range J
  --> ⊢ jumpHat δ z * ∫ (ω : Dir), g j ω * Complex.exp (-z * I * ↑⟪midNode (2 * δ) j • ↑ω, ↑e⟫) ∂𝕊 = ∫ (a : ℝ) in …, Complex.exp (-z * I * ↑a) * raySpectrum δ (midNode (2 * δ) j) (g j) (e, a) ∂volume
  simp only [raySpectrum, ← integral_const_mul, ← mul_assoc]
  --> ⊢ ∫ (a : Dir), jumpHat δ z * g j a * Complex.exp (-z * I * ↑⟪midNode (2 * δ) j • ↑a, ↑e⟫) ∂𝕊 = ∫ (a : ℝ) in …, ∫ (a_1 : Dir), Complex.exp (-z * I * ↑a) * g j a_1 * jump δ ⟪midNode (2 * δ) j • ↑a_1, ↑e⟫ a ∂𝕊 ∂volume
  rw [integral_integral_swap ((isBdd_jump _ _).integrable_mul hasMean)]
  --> ⊢ … = ∫ (y : Dir), ∫ (x : ℝ) in …, Complex.exp (-z * I * ↑x) * g j y * jump δ ⟪midNode (2 * δ) j • ↑y, ↑e⟫ x ∂volume ∂𝕊
  congr with ω
  --> ω : Dir
  --> ⊢ jumpHat δ z * g j ω * Complex.exp (-z * I * ↑⟪midNode (2 * δ) j • ↑ω, ↑e⟫) = ∫ (x : ℝ) in …, Complex.exp (-z * I * ↑x) * g j ω * jump δ ⟪midNode (2 * δ) j • ↑ω, ↑e⟫ x ∂volume
  rw [mul_right_comm,
    ← integral_jump_exp hδ (abs_inner_add_le (abs_midNode_add_le hδ (mem_range.1 hj)) ω e),
    ← integral_mul_const]
  --> ⊢ ∫ (a : ℝ) in …, jump δ ⟪midNode (2 * δ) j • ↑ω, ↑e⟫ a * Complex.exp (-z * I * ↑a) * g j ω = ∫ (x : ℝ) in Set.Ioc (-(2 * δ * ↑J)) (2 * δ * ↑J), … ∂volume
  congr with k; /-> k : ℝ  ⊢ jump δ ⟪midNode (2 * δ) j • ↑ω, ↑e⟫ k * Complex.exp (-z * I * ↑k) * g j ω = Complex.exp (-z * I * ↑k) * g j ω * jump δ ⟪midNode (2 * δ) j • ↑ω, ↑e⟫ k -/ ring

/-- **Plancherel's theorem at complex distances.** Up to the imaginary part `τ`, a thickened sphere
with the outer radius `k` has the weight `cosh (2 τ k)`. -/
theorem massLe_rayField (hy : |y| ≤ τ) :
    MassLe (fun x => ∫ e, ‖jumpHat δ (x + y * I) * rayField (2 * δ) J g e (x + y * I)‖ ^ 2 ∂𝕊)
      (2 * π * ∑ j ∈ range J, swell (τ * (2 * δ)) (j + 1) *
        (δ ^ 3 / (3 * midNode (2 * δ) j ^ 2) * ∫ ω, ‖g j ω‖ ^ 2 ∂𝕊)) := by
  let M (z : ℂ) := ∫ e, ‖jumpHat δ z * rayField (2 * δ) J g e z‖ ^ 2 ∂𝕊
  let μ : Measure (Dir × ℝ) := .prod 𝕊 (volume.restrict (.Ioc (-(2 * δ * J)) (2 * δ * J)))
  let ψ (s x) := ∑ j ∈ s, raySpectrum δ (midNode (2 * δ) j) (g j) x
  have bdd (s) : IsBdd (ψ s) := IsBdd.finset_sum fun j _ => isBdd_raySpectrum (hg j)
  have i (s y) : Integrable (fun x => exp (2 * y * x.2) * ‖ψ s x‖ ^ 2) μ := by
    simpa [Complex.norm_exp, ← sq] using (((bdd s).mul (bdd s)).integrable_mul
      (hasMean (μ := μ) (f := fun x => (exp (2 * y * x.2) : ℂ)))).norm
  -- First we apply Plancherel's theorem along each ray.
  have line (y : ℝ) : MassLe (fun x => M (x + y * I))
      (2 * π * ∫ x, exp (2 * y * x.2) * ‖ψ (range J) x‖ ^ 2 ∂μ) := by
    rw [integral_prod _ (i _ y), ← integral_const_mul]
    --> ⊢ MassLe (fun x => M (↑x + ↑y * I)) (∫ (a : Dir), 2 * π * ∫ (y_1 : ℝ) in Set.Ioc (-(2 * δ * ↑J)) (2 * δ * ↑J), rexp (2 * y * (a, y_1).2) * ‖ψ (range J) (a, y_1)‖ ^ 2 ∂volume ∂𝕊)
    refine .mean (fun e => ?_) ((i _ y).integral_prod_left.const_mul _) (fun _ _ => sq_nonneg _)
      (Continuous.measurable (by unfold rayField; /-> ⊢ Continuous fun q => ‖jumpHat δ (↑q.2 + ↑y * I) * ∑ j ∈ range J, ∫ (ω : Dir), g j ω * Complex.exp (-(↑q.2 + ↑y * I) * I * ↑⟪midNode (2 * δ) j • ↑ω, ↑q.1⟫) ∂𝕊‖ ^ 2 -/ fun_prop))
    --> e : Dir
    --> ⊢ MassLe (fun x => ‖jumpHat δ (↑x + ↑y * I) * rayField (2 * δ) J g (↑e) (↑x + ↑y * I)‖ ^ 2) (2 * π * ∫ (y_1 : ℝ) in …, rexp (2 * y * (e, y_1).2) * ‖ψ (range J) (e, y_1)‖ ^ 2 ∂volume)
    simpa only [jumpHat_mul_rayField hδ hg] using massLe_transform ((bdd _).comp (e, ·)) _ y
  -- The lines at `y` and `-y` have the same integral, so the weight becomes a hyperbolic cosine.
  have even (z) : M (-z) = M z := by
    refine .trans ?_ (integral_dir_comp (.neg ℝ) (‖jumpHat δ z * rayField (2 * δ) J g · z‖ ^ 2))
    --> ⊢ M (-z) = ∫ (n : Dir), ‖jumpHat δ z * rayField (2 * δ) J g ((LinearIsometryEquiv.neg ℝ) ↑n) z‖ ^ 2 ∂𝕊
    simp [M, norm_jumpHat hδ, rayField]
  have lower := (line (-y)).comp_neg.le
  --> lower : ∫ (x : ℝ), M (↑(-x) + ↑(-y) * I) ≤ 2 * π * ∫ (x : Dir × ℝ), rexp (2 * -y * x.2) * ‖ψ (range J) x‖ ^ 2 ∂μ
  simp only [Complex.ofReal_neg, neg_mul, ← neg_add, even] at lower
  -- No sphere has frequencies above its outer radius.
  --> lower : ∫ (x : ℝ), M (↑x + ↑y * I) ≤ 2 * π * ∫ (x : Dir × ℝ), rexp (2 * -y * x.2) * ‖ψ (range J) x‖ ^ 2 ∂μ
  have key := integral_weight_le (w := fun x => cosh (2 * y * x.2)) (monotone_swell (τ * (2 * δ)))
    (swell_pos _ _).le (fun _ => (cosh_pos _).le) (fun x j ne => by
      --> x : Dir × ℝ;  j : ℕ;  ne : raySpectrum δ (midNode (2 * δ) j) (g j) x ≠ 0
      --> ⊢ cosh (2 * y * x.2) ≤ swell (τ * (2 * δ)) (j + 1)
      have m : x.2 ∈ Set.Ioc _ _ :=
        by_contra fun m => ne (integral_eq_zero_of_ae (.of_forall fun ω =>
          mul_eq_zero_of_right _
            (jump_eq_zero (abs_inner_add_le (abs_midNode_add_le hδ j.lt_succ_self) ω x.1) m)))
      --> m : x.2 ∈ Set.Ioc (-(2 * δ * ↑j.succ)) (2 * δ * ↑j.succ)
      refine cosh_le_cosh.2 (le_trans ?_ (le_abs_self _))
      --> ⊢ |2 * y * x.2| ≤ 2 * (τ * (2 * δ)) * ↑(j + 1)
      grw [abs_mul, abs_le.2 ⟨m.1.le, m.2⟩, abs_mul, hy, abs_two]
      --> ⊢ 2 * τ * (2 * δ * ↑j.succ) ≤ 2 * (τ * (2 * δ)) * ↑(j + 1)
      exact le_of_eq (by ring))
    (fun s => by simpa using i s 0) (integral_raySpectrum_sq_le (J := J) hδ hg)
  --> key : ∫ (x : Dir × ℝ), cosh (2 * y * x.2) * ‖∑ j ∈ range J, raySpectrum δ (midNode (2 * δ) j) (g j) x‖ ^ 2 ∂𝕊.prod (volume.restrict (Set.Ioc (-(2 * δ * ↑J)) (2 * δ * ↑J))) ≤ ∑ j ∈ range J, swell (τ * (2 * δ)) (j + 1) * (δ ^ 3 / (3 * midNode (2 * δ) j ^ 2) * ∫ (ω : Dir), ‖g j ω‖ ^ 2 ∂𝕊)
  have both := integral_add (i (range J) y) (i (range J) (-y))
  --> both : ∫ (a : Dir × ℝ), rexp (2 * y * a.2) * ‖ψ (range J) a‖ ^ 2 + rexp (2 * -y * a.2) * ‖ψ (range J) a‖ ^ 2 ∂μ = ∫ (a : Dir × ℝ), rexp (2 * y * a.2) * ‖ψ (range J) a‖ ^ 2 ∂μ + ∫ (a : Dir × ℝ), rexp (2 * -y * a.2) * ‖ψ (range J) a‖ ^ 2 ∂μ
  simp only [cosh_eq, div_mul_eq_mul_div _ (2 : ℝ), integral_div, add_mul] at key
  --> key : (∫ (a : Dir × ℝ), rexp (2 * y * a.2) * ‖∑ j ∈ range J, raySpectrum δ (midNode (2 * δ) j) (g j) a‖ ^ 2 + rexp (-(2 * y * a.2)) * ‖∑ j ∈ range J, raySpectrum δ (midNode (2 * δ) j) (g j) a‖ ^ 2 ∂…) / 2 ≤ …
  simp only [mul_neg, neg_mul] at both lower
  --> both : ∫ (a : Dir × ℝ), … + rexp (-(2 * y * a.2)) * ‖ψ (range J) a‖ ^ 2 ∂μ = … + ∫ (a : Dir × ℝ), rexp (-(2 * y * a.2)) * ‖ψ (range J) a‖ ^ 2 ∂μ
  --> lower : ∫ (x : ℝ), M (↑x + ↑y * I) ≤ 2 * π * ∫ (x : Dir × ℝ), rexp (-(2 * y * x.2)) * ‖ψ (range J) x‖ ^ 2 ∂μ
  exact ⟨(line y).integrable,
    by linear_combination ((line y).le + lower) / 2 + 2 * π * key - π * both⟩

end Jellium.Sharp.Grid

end

end Jellium.Upper.Sharp.Quadrature.Spectrum

section Jellium.Upper.Sharp.Quadrature.Field

/-!
# The energy of two dipoles, as a finite table of waves

The table has a coefficient for each wave number and each pair of degrees. Its weighted sums of
squares bound the norm of the energy at complex distances, and on the spheres of a midpoint rule.

For the axes `n` and `m` and the vector `r` between the middles, this *field* is the mean over all
directions `ω` of

    ∑ j l l', coeff j (l, l') Pₗ (ω·n) Pₗ' (ω·m) exp (-i k ω·r),

where `k = (2 j + 1) δ`, and the Legendre polynomials have the mean square 1. We put `r` on the
polar axis, at the complex distance `z`. The taper is that of `Spectrum.lean`.

## Main statements

* `WaveTable.massLe_meanSq` and `WaveTable.sum_meanSq_le`: those two norms.
-/

open MeasureTheory Finset Real Jellium.Math Jellium.Dipoles
open Complex (I)
open scoped Shortcuts ComplexConjugate RealInnerProductSpace

noncomputable section

namespace Jellium.Sharp.Grid

/-- The coefficients of `count` wave numbers, which are `2 δ` apart, by the degrees of two axes. -/
structure WaveTable where
  δ : ℝ
  count : ℕ
  coeff : ℕ → ℕ × ℕ → ℝ

namespace WaveTable

variable (V : WaveTable) (s : Finset (ℕ × ℕ)) {τ y c X : ℝ}

/-- The amplitude of a plane wave, for the degrees in `s` and the axes `n` and `m`. -/
def amplitude (n m : Space) (j : ℕ) (ω : Space) : ℂ :=
  ∑ l ∈ s, V.coeff j l * (zonal l.1 ⟪ω, n⟫ * zonal l.2 ⟪ω, m⟫)

/-- The sum of all plane waves with the degrees in `s`, at the complex distance `z` along the polar
axis. -/
def field (z : ℂ) (n m : Space) : ℂ := rayField (2 * V.δ) V.count (V.amplitude s n m · ·) Dir.up z

/-- The mean square of the field over both axes. -/
def meanSq (z : ℂ) : ℝ := ∫ p, ‖V.field s z p.1 p.2‖ ^ 2 ∂𝕊²

/-- The area `4 π |z|²` of a sphere, tapered off. -/
def area (z : ℂ) : ℝ := 4 * π / V.δ ^ 4 * ‖jumpHat V.δ z‖ ^ 2

/-- What wave number `j` adds to the integral of `area * meanSq`. -/
def power (j : ℕ) : ℝ := 4 * π ^ 2 / (3 * V.δ * midNode (2 * V.δ) j ^ 2) * ∑ l ∈ s, V.coeff j l ^ 2

@[fun_prop]
theorem continuous_amplitude (j : ℕ) :
    Continuous fun p : Space × Space × Space => V.amplitude s p.1 p.2.1 j p.2.2 := by
  unfold amplitude; /-> ⊢ Continuous fun p => ∑ l ∈ s, ↑(V.coeff j l) * (↑(zonal l.1 ⟪p.2.2, p.1⟫) * ↑(zonal l.2 ⟪p.2.2, p.2.1⟫)) -/ fun_prop

@[fun_prop]
theorem continuous_field : Continuous fun p : ℂ × Space × Space => V.field s p.1 p.2.1 p.2.2 := by
  unfold field rayField; /-> ⊢ Continuous fun p => ∑ j ∈ range V.count, ∫ (ω : Dir), (fun x1 x2 => V.amplitude s p.2.1 p.2.2 x1 ↑x2) j ω * Complex.exp (-p.1 * I * ↑⟪midNode (2 * V.δ) j • ↑ω, ↑Dir.up⟫) ∂𝕊 -/ fun_prop

@[fun_prop]
theorem differentiable_field (n m : Space) : Differentiable ℂ (V.field s · n m) := by
  unfold field rayField; /-> ⊢ Differentiable ℂ fun x => ∑ j ∈ range V.count, ∫ (ω : Dir), (fun x1 x2 => V.amplitude s n m x1 ↑x2) j ω * Complex.exp (-x * I * ↑⟪midNode (2 * V.δ) j • ↑ω, ↑Dir.up⟫) ∂𝕊 -/ exact .fun_sum fun _ _ => differentiable_mean (by fun_prop)

theorem field_eq_sum (z : ℂ) (n m : Space) : V.field s z n m = ∑ l ∈ s, V.field {l} z n m := by
  simp only [field, rayField, amplitude, sum_singleton, sum_mul, sum_comm (s := s)]
  --> ⊢ ∑ x ∈ range V.count, ∫ (ω : Dir), ∑ i ∈ s, ↑(V.coeff x i) * (↑(zonal i.1 ⟪↑ω, n⟫) * ↑(zonal i.2 ⟪↑ω, m⟫)) * Complex.exp (-z * I * ↑⟪midNode (2 * V.δ) x • ↑ω, ↑Dir.up⟫) ∂𝕊 = ∑ y ∈ range V.count, ∑ x ∈ s, ∫ (ω : Dir), ↑(V.coeff y x) * (↑(zonal x.1 ⟪↑ω, n⟫) * ↑(zonal x.2 ⟪↑ω, m⟫)) * Complex.exp (-z * I * ↑⟪midNode (2 * V.δ) y • ↑ω, ↑Dir.up⟫) ∂𝕊
  exact sum_congr rfl fun _ _ => integral_finsetSum _ fun _ _ => hasMean

/-- One pair of degrees gives a harmonic of each axis. -/
theorem field_mem (l : ℕ × ℕ) (z : ℂ) (m : Space) :
    (fun n : Dir => V.field {l} z n m) ∈ harmonics l.1 ∧
    (fun n : Dir => V.field {l} z m n) ∈ harmonics l.2 := by
  have key (k k') := sum_mem fun j (_ : j ∈ range V.count) => mean_zonal_mem (l := k) (g := fun ω =>
    V.coeff j l * zonal k' ⟪ω.1, m⟫ * .exp (-z * I * ⟪midNode (2 * V.δ) j • ω.1, Dir.up⟫))
  --> key : ∀ (k k' : ℕ), (∑ c ∈ range V.count, fun n => ∫ (ω : Dir), ↑(V.coeff c l) * ↑(zonal k' ⟪↑ω, m⟫) * Complex.exp (-z * I * ↑⟪midNode (2 * V.δ) c • ↑ω, ↑Dir.up⟫) * ↑(zonal k ⟪↑ω, ↑n⟫) ∂𝕊) ∈ harmonics k
  constructor <;> [convert key l.1 l.2; convert key l.2 l.1] <;>
    simp only [field, rayField, amplitude, sum_singleton, Finset.sum_apply] <;> congr! 3 <;> ring

theorem rayField_map (z : ℂ) (U : Space ≃ₗᵢ[ℝ] Space) (e n m : Space) :
    rayField (2 * V.δ) V.count (V.amplitude s (U n) (U m) · ·) (U e) z =
      rayField (2 * V.δ) V.count (V.amplitude s n m · ·) e z :=
  sum_congr rfl fun j _ => (integral_dir_comp U fun ω =>
    V.amplitude s (U n) (U m) j ω * .exp (-z * I * ⟪midNode (2 * V.δ) j • ω, U e⟫)).symm.trans
    (by simp only [amplitude, real_inner_smul_left, U.inner_map_map])

theorem isAxial_field (z : ℂ) : IsAxial fun n m => V.field s z n m :=
  isAxial_of_map fun U h n m => by simpa only [h, field] using V.rayField_map s z U Dir.up n m

theorem field_neg (z : ℂ) (n m : Space) : V.field s (-z) (-n) (-m) = V.field s z n m := by
  simpa [field, rayField] using V.rayField_map s z (.neg ℝ) Dir.up n m

theorem meanSq_nonneg (z : ℂ) : 0 ≤ V.meanSq s z := by unfold meanSq; /-> ⊢ 0 ≤ ∫ (p : Dir × Dir), ‖V.field s z ↑p.1 ↑p.2‖ ^ 2 ∂𝕊.prod 𝕊 -/ positivity

/-- By isotropy, we may also average over the direction of the ray. -/
theorem meanSq_eq (z : ℂ) :
    V.meanSq s z =
      ∫ p, ∫ e, ‖rayField (2 * V.δ) V.count (V.amplitude s p.1 p.2 · ·) e z‖ ^ 2 ∂𝕊 ∂𝕊² := by
  have key := mean_eq_up
    (G := fun e n m => (‖rayField (2 * V.δ) V.count (V.amplitude s n m · ·) e z‖ ^ 2 : ℝ))
    (by simp only [rayField_map, implies_true])
  --> key : ∫ (m : Dir), ∫ (n : Dir), ∫ (n' : Dir), ↑(‖rayField (2 * V.δ) V.count (fun x1 x2 => V.amplitude s (↑n) (↑n') x1 ↑x2) (↑m) z‖ ^ 2) ∂𝕊 ∂𝕊 ∂𝕊 = ∫ (n : Dir), ∫ (n' : Dir), ↑(‖rayField (2 * V.δ) V.count (fun x1 x2 => V.amplitude s (↑n) (↑n') x1 ↑x2) (↑Dir.up) z‖ ^ 2) ∂𝕊 ∂𝕊
  simp only [integral_complex_ofReal, Complex.ofReal_inj] at key
  --> key : ∫ (x : Dir), ∫ (x_1 : Dir), ∫ (x_2 : Dir), ‖rayField (2 * V.δ) V.count (fun x1 x2 => V.amplitude s (↑x_1) (↑x_2) x1 ↑x2) (↑x) z‖ ^ 2 ∂𝕊 ∂𝕊 ∂𝕊 = ∫ (x : Dir), ∫ (x_1 : Dir), ‖rayField (2 * V.δ) V.count (fun x1 x2 => V.amplitude s (↑x) (↑x_1) x1 ↑x2) (↑Dir.up) z‖ ^ 2 ∂𝕊 ∂𝕊
  rw [meanSq, integral_prod _ hasMean, mean_comm (μ := 𝕊²) (by unfold rayField; /-> ⊢ Continuous fun p => ‖∑ j ∈ range V.count, ∫ (ω : Dir), (fun x1 x2 => V.amplitude s (↑p.1.1) (↑p.1.2) x1 ↑x2) j ω * Complex.exp (-z * I * ↑⟪midNode (2 * V.δ) j • ↑ω, ↑p.2⟫) ∂𝕊‖ ^ 2 -/ fun_prop)]
  --> ⊢ ∫ (x : Dir), ∫ (y : Dir), ‖V.field s z ↑(x, y).1 ↑(x, y).2‖ ^ 2 ∂𝕊 ∂𝕊 = ∫ (y : Dir), ∫ (x : Dir × Dir), ‖rayField (2 * V.δ) V.count (fun x1 x2 => V.amplitude s (↑x.1) (↑x.2) x1 ↑x2) (↑y) z‖ ^ 2 ∂𝕊.prod 𝕊 ∂𝕊
  exact key.symm.trans (integral_congr_ae (.of_forall fun e =>
    integral_integral (hasMean (by unfold rayField; /-> e : Dir  ⊢ Continuous (Function.uncurry fun x x_1 => ‖∑ j ∈ range V.count, ∫ (ω : Dir), (fun x1 x2 => V.amplitude s (↑x) (↑x_1) x1 ↑x2) j ω * Complex.exp (-z * I * ↑⟪midNode (2 * V.δ) j • ↑ω, ↑e⟫) ∂𝕊‖ ^ 2) -/ fun_prop))))

theorem meanSq_neg (z : ℂ) : V.meanSq s (-z) = V.meanSq s z := by
  simp only [meanSq_eq]
  --> ⊢ ∫ (p : Dir × Dir), ∫ (e : Dir), ‖rayField (2 * V.δ) V.count (fun x1 x2 => V.amplitude s (↑p.1) (↑p.2) x1 ↑x2) (↑e) (-z)‖ ^ 2 ∂𝕊 ∂𝕊.prod 𝕊 = ∫ (p : Dir × Dir), ∫ (e : Dir), ‖rayField (2 * V.δ) V.count (fun x1 x2 => V.amplitude s (↑p.1) (↑p.2) x1 ↑x2) (↑e) z‖ ^ 2 ∂𝕊 ∂𝕊.prod 𝕊
  congr with p
  --> p : Dir × Dir
  --> ⊢ ∫ (e : Dir), ‖rayField (2 * V.δ) V.count (fun x1 x2 => V.amplitude s (↑p.1) (↑p.2) x1 ↑x2) (↑e) (-z)‖ ^ 2 ∂𝕊 = ∫ (e : Dir), ‖rayField (2 * V.δ) V.count (fun x1 x2 => V.amplitude s (↑p.1) (↑p.2) x1 ↑x2) (↑e) z‖ ^ 2 ∂𝕊
  refine .trans ?_ (integral_dir_comp (.neg ℝ) (‖rayField _ _ _ · z‖ ^ 2))
  --> ⊢ … = ∫ (n : Dir), ‖rayField (2 * V.δ) V.count … ((LinearIsometryEquiv.neg ℝ) ↑n) z‖ ^ 2 ∂𝕊
  simp [rayField]

/-- Parseval's formula for the amplitudes, in the mean over both axes. -/
theorem mean_amplitude_sq (j : ℕ) :
    ∫ p, ∫ ω, ‖V.amplitude s p.1 p.2 j ω‖ ^ 2 ∂𝕊 ∂𝕊² = ∑ l ∈ s, V.coeff j l ^ 2 := by
  rw [mean_comm]
  --> ⊢ ∫ (y : Dir), ∫ (x : Dir × Dir), ‖V.amplitude s (↑x.1) (↑x.2) j ↑y‖ ^ 2 ∂𝕊.prod 𝕊 ∂𝕊 = ∑ l ∈ s, V.coeff j l ^ 2
  refine integral_eq_const (.of_forall fun ω => (mean_sum_sq _ fun l _ k _ => ?_).trans (by simp))
  --> ω : Dir;  l : ℕ × ℕ;  x✝¹ : l ∈ s;  k : ℕ × ℕ;  x✝ : k ∈ s
  --> ⊢ ∫ (x : Dir × Dir), (starRingEnd ℂ) (↑(zonal l.1 ⟪↑ω, ↑x.1⟫) * ↑(zonal l.2 ⟪↑ω, ↑x.2⟫)) * (↑(zonal k.1 ⟪↑ω, ↑x.1⟫) * ↑(zonal k.2 ⟪↑ω, ↑x.2⟫)) ∂𝕊.prod 𝕊 = if l = k then 1 else 0
  have e (l k) := (integral_dir_inner (by fun_prop) ω).trans (integral_zonal_mul l k)
  --> e : ∀ (l k : ℕ), ∫ (n : Dir), ↑(zonal l ⟪↑ω, ↑n⟫) * ↑(zonal k ⟪↑ω, ↑n⟫) ∂𝕊 = if l = k then 1 else 0
  simp only [map_mul, Complex.conj_ofReal, mul_mul_mul_comm (zonal l.1 _ : ℂ)]
  --> ⊢ ∫ (x : Dir × Dir), ↑(zonal l.1 ⟪↑ω, ↑x.1⟫) * ↑(zonal k.1 ⟪↑ω, ↑x.1⟫) * (↑(zonal l.2 ⟪↑ω, ↑x.2⟫) * ↑(zonal k.2 ⟪↑ω, ↑x.2⟫)) ∂𝕊.prod 𝕊 = if l = k then 1 else 0
  refine (integral_prod_mul _ _).trans ((congrArg₂ _ (e l.1 k.1) (e l.2 k.2)).trans ?_)
  --> ⊢ ((if l.1 = k.1 then 1 else 0) * if l.2 = k.2 then 1 else 0) = if l = k then 1 else 0
  grind

variable {V} (hδ : 0 < V.δ)
include hδ

/-- The crude bound, by the moduli of all waves. -/
theorem norm_field_le {z : ℂ} (hz : |z.im| ≤ τ) (n m : Space) :
    ‖V.field s z n m‖ ≤
      ∑ j ∈ range V.count, (∫ ω, ‖V.amplitude s n m j ω‖ ∂𝕊) * exp (τ * midNode (2 * V.δ) j) := by
  refine norm_sum_le_of_le (E := ℂ) _ fun j _ => ?_
  --> j : ℕ;  x✝ : j ∈ range V.count
  --> ⊢ ‖∫ (ω : Dir), (fun x1 x2 => V.amplitude s n m x1 ↑x2) j ω * Complex.exp (-z * I * ↑⟪midNode (2 * V.δ) j • ↑ω, ↑Dir.up⟫) ∂𝕊‖ ≤ …
  rw [← integral_mul_const]
  --> ⊢ … ≤ ∫ (a : Dir), ‖V.amplitude s n m j ↑a‖ * rexp (τ * midNode (2 * V.δ) j) ∂𝕊
  refine norm_integral_le_of_norm_le hasMean (.of_forall fun ω => norm_mul_le_of_le le_rfl ?_)
  --> ω : Dir
  --> ⊢ ‖Complex.exp (-z * I * ↑⟪midNode (2 * V.δ) j • ↑ω, ↑Dir.up⟫)‖ ≤ rexp (τ * midNode (2 * V.δ) j)
  have := Dir.up.abs_inner_le (midNode (2 * V.δ) j • ω.1)
  --> this : |⟪midNode (2 * V.δ) j • ↑ω, ↑Dir.up⟫| ≤ ‖midNode (2 * V.δ) j • ↑ω‖
  rw [ω.norm_smul, abs_of_pos (midNode_pos (by positivity) j)] at this
  --> this : |⟪midNode (2 * V.δ) j • ↑ω, ↑Dir.up⟫| ≤ midNode (2 * V.δ) j
  simpa [Complex.norm_exp] using (le_norm_self _).trans (norm_mul_le_of_le (α := ℝ) hz this)

theorem area_neg (z : ℂ) : V.area (-z) = V.area z := by simp [area, norm_jumpHat hδ]

/-- How much of the area the taper leaves, within the distance `X`. -/
theorem le_area {z : ℂ} (hz : |z.re| ≤ X) (hX : (V.δ * X) ^ 2 ≤ 24) :
    4 * π * ‖z‖ ^ 2 * (1 - (V.δ * X) ^ 2 / 24) ^ 4 ≤ V.area z := by
  have sine {w : ℂ} {g : ℝ} (h₀ : 0 ≤ g) (h : g ≤ 1 - |w.re| ^ 2 / 6) :
      (g * ‖w‖) ^ 2 ≤ ‖w.sin‖ ^ 2 := by
    have re : g * |w.re| ≤ sin |w.re| := by grw [h]; /-> ⊢ (1 - |w.re| ^ 2 / 6) * |w.re| ≤ sin |w.re| -/ linarith [sin_ge_sub_cube (abs_nonneg w.re)]
    have im : g * |w.im| ≤ sinh |w.im| := by grw [h, ← sq_nonneg]; /-> ⊢ (1 - 0 / 6) * |w.im| ≤ sinh |w.im| -/ simp
    grw [norm_sin_sq, ← abs_by_cases (sin · ^ 2 = sin w.re ^ 2) rfl (by simp), ← re, ← im]
    --> ⊢ (g * ‖w‖) ^ 2 ≤ (g * |w.re|) ^ 2 + (g * |w.im|) ^ 2
    simp only [mul_pow, sq_abs, Complex.sq_norm, Complex.normSq_apply]
    --> ⊢ g ^ 2 * (w.re * w.re + w.im * w.im) ≤ g ^ 2 * w.re ^ 2 + g ^ 2 * w.im ^ 2
    linarith
  grw [area, norm_jumpHat hδ,
    ← sine (g := 1 - (V.δ * X) ^ 2 / 24) (by linarith)
      (by grw [Complex.re_ofReal_mul, abs_mul, hz, abs_of_pos (half_pos hδ)]; /-> ⊢ 1 - (V.δ * X) ^ 2 / 24 ≤ 1 - (V.δ / 2 * X) ^ 2 / 6 -/ linarith),
    norm_mul, Complex.norm_of_nonneg (half_pos hδ).le]
  --> ⊢ … ≤ 4 * π / V.δ ^ 4 * (4 * ((1 - (V.δ * X) ^ 2 / 24) * (V.δ / 2 * ‖z‖)) ^ 2 / ‖z‖) ^ 2
  exact le_of_eq (by field)

/-- **The norm at complex distances**, up to the imaginary part `τ`. The factor 2 is for the
negative distances. -/
theorem massLe_meanSq (hy : |y| ≤ τ) :
    MassLe (fun x => V.area (x + y * I) * V.meanSq s (x + y * I))
      (2 * ∑ j ∈ range V.count, swell (τ * (2 * V.δ)) (j + 1) * V.power s j) := by
  convert (MassLe.mean (μ := 𝕊²)
    (fun p => massLe_rayField (J := V.count) (g := (V.amplitude s p.1 p.2 · ·)) hδ (by fun_prop) hy)
    hasMean (fun _ _ => by positivity)
    (Continuous.measurable (by unfold rayField; fun_prop))).const_mul
    (c := 4 * π / V.δ ^ 4) (by positivity) using 1
  --> ⊢ … = fun x => 4 * π / V.δ ^ 4 * ∫ (p : Dir × Dir), ∫ (e : Dir), ‖jumpHat V.δ (↑x + ↑y * I) * rayField (2 * V.δ) V.count (fun x1 x2 => V.amplitude s (↑p.1) (↑p.2) x1 ↑x2) (↑e) (↑x + ↑y * I)‖ ^ 2 ∂𝕊 ∂𝕊.prod 𝕊
  · simp only [area, meanSq_eq, norm_mul, mul_pow, integral_const_mul, mul_assoc]
  --> ⊢ 2 * … = 4 * π / V.δ ^ 4 * ∫ (p : Dir × Dir), 2 * π * ∑ j ∈ range V.count, swell (τ * (2 * V.δ)) (j + 1) * (V.δ ^ 3 / (3 * midNode (2 * V.δ) j ^ 2) * ∫ (ω : Dir), ‖V.amplitude s (↑p.1) (↑p.2) j ↑ω‖ ^ 2 ∂𝕊) ∂𝕊.prod 𝕊
  · rw [integral_const_mul, integral_finsetSum _ fun _ _ => hasMean]
    --> ⊢ … = 4 * π / V.δ ^ 4 * (2 * π * ∑ i ∈ range V.count, ∫ (a : Dir × Dir), swell (τ * (2 * V.δ)) (i + 1) * (V.δ ^ 3 / (3 * midNode (2 * V.δ) i ^ 2) * ∫ (ω : Dir), ‖V.amplitude s (↑a.1) (↑a.2) i ↑ω‖ ^ 2 ∂𝕊) ∂𝕊.prod 𝕊)
    simp only [integral_const_mul, mean_amplitude_sq, power, mul_sum (range _)]
    --> ⊢ ∑ i ∈ range V.count, 2 * (swell (τ * (2 * V.δ)) (i + 1) * (4 * π ^ 2 / (3 * V.δ * midNode (2 * V.δ) i ^ 2) * ∑ l ∈ s, V.coeff i l ^ 2)) = ∑ i ∈ range V.count, 4 * π / V.δ ^ 4 * (2 * π * (swell (τ * (2 * V.δ)) (i + 1) * (… * ∑ l ∈ s, V.coeff i l ^ 2)))
    exact sum_congr rfl fun _ _ => by field

/-- **The norm on the spheres of a midpoint rule.** We apply that rule to the square itself. -/
theorem sum_meanSq_le (hτ : 0 < τ) (hc : 0 < c) (N : ℕ) :
    c * ∑ i ∈ range N, V.area (midNode c i) * V.meanSq s (midNode c i) ≤
      ∑ j ∈ range V.count,
        (1 + 2 * geomTail (2 * π * τ / c) 1 * swell (τ * (2 * V.δ)) (j + 1)) * V.power s j := by
  let u (p : Dir × Dir) (z : ℂ) := √(4 * π / V.δ ^ 4) * (jumpHat V.δ z * V.field s z p.1 p.2)
  let M (z : ℂ) := V.area z * V.meanSq s z
  have eq (z) : M z = ∫ p, ‖u p z‖ ^ 2 ∂𝕊² := by
    simp only [M, u, area, meanSq, norm_mul, mul_pow, integral_const_mul, mul_assoc]
    --> ⊢ 4 * π / V.δ ^ 4 * (‖jumpHat V.δ z‖ ^ 2 * ∫ (p : Dir × Dir), ‖V.field s z ↑p.1 ↑p.2‖ ^ 2 ∂𝕊.prod 𝕊) = ‖↑√(4 * π / V.δ ^ 4)‖ ^ 2 * (‖jumpHat V.δ z‖ ^ 2 * ∫ (a : Dir × Dir), ‖V.field s z ↑a.1 ↑a.2‖ ^ 2 ∂𝕊.prod 𝕊)
    rw [Complex.norm_of_nonneg (sqrt_nonneg _), sq_sqrt (by positivity)]
  have pos (z) : 0 ≤ M z := by rw [eq]; /-> ⊢ 0 ≤ ∫ (p : Dir × Dir), ‖u p z‖ ^ 2 ∂𝕊.prod 𝕊 -/ positivity
  have one (p) : Strip τ (‖u p ·‖) (u p ·) :=
    .of_entire (g := u p) hτ (by fun_prop) (by simp) (by simp)
  -- The mean square extends to the strip, where the mean of `M` at `z` and at its conjugate bounds
  -- it.
  have strip : Strip τ (fun z => 2⁻¹ * (M (conj z) + M z)) (M ·) := by
    simp only [eq]
    --> ⊢ Strip τ (fun z => 2⁻¹ * (∫ (p : Dir × Dir), ‖u p ((starRingEnd ℂ) z)‖ ^ 2 ∂𝕊.prod 𝕊 + ∫ (p : Dir × Dir), ‖u p z‖ ^ 2 ∂𝕊.prod 𝕊)) fun x => ↑(∫ (p : Dir × Dir), ‖u p ↑x‖ ^ 2 ∂𝕊.prod 𝕊)
    refine (Strip.integral (μ := 𝕊²) hτ (fun p => (one p).conjugate.mul (one p))
      (fun _ => Continuous.measurable (by fun_prop)) fun z _ =>
        ⟨fun p => 2⁻¹ * (‖u p (conj z)‖ ^ 2 + ‖u p z‖ ^ 2), hasMean,
          .of_forall fun p => by linarith [two_mul_le_add_sq ‖u p (conj z)‖ ‖u p z‖],
          by rw [integral_const_mul, integral_add hasMean hasMean]⟩).congr fun x => ?_
    --> x : ℝ  ⊢ ∫ (x_1 : Dir × Dir), (starRingEnd ℂ) (u x_1 ↑x) * u x_1 ↑x ∂𝕊.prod 𝕊 = …
    simp only [Complex.conj_mul', ← Complex.ofReal_pow, integral_complex_ofReal]
  -- The taper gives the decay that the rule needs.
  obtain ⟨C, hC⟩ : ∃ C, ∀ x : ℝ, V.meanSq s x ≤ C :=
    ⟨∫ p, (∑ j ∈ range V.count, ∫ ω, ‖V.amplitude s p.1 p.2 j ω‖ ∂𝕊) ^ 2 ∂𝕊², fun x =>
      integral_mono hasMean hasMean fun p => by dsimp only; grw [norm_field_le s hδ le_rfl]; /-> x : ℝ;  p : Dir × Dir  ⊢ (∑ j ∈ range V.count, (∫ (ω : Dir), ‖V.amplitude s (↑p.1) (↑p.2) j ↑ω‖ ∂𝕊) * rexp (|(↑x).im| * midNode (2 * V.δ) j)) ^ 2 ≤ (∑ j ∈ range V.count, ∫ (ω : Dir), ‖V.amplitude s (↑p.1) (↑p.2) j ↑ω‖ ∂𝕊) ^ 2 -/ simp⟩
  have decay (x : ℝ) : ‖jumpHat V.δ x‖ * |x| ≤ 4 := by
    grw [norm_jumpHat hδ, Complex.norm_real, norm_eq_abs, div_mul_comm, div_self_le_one,
      norm_sin_sq]
    --> ⊢ 1 * (4 * (sin (↑(V.δ / 2) * ↑x).re ^ 2 + sinh |(↑(V.δ / 2) * ↑x).im| ^ 2)) ≤ 4
    simpa using abs_sin_le_one _
  obtain ⟨-, sum, key⟩ := norm_midpoint_le (C := 4 * π / V.δ ^ 4 * 4 ^ 2 * C) strip
    (fun y hy => by
      --> y : ℝ;  hy : |y| < τ
      --> ⊢ MassLe (fun x => 2⁻¹ * (M ((starRingEnd ℂ) (↑x + ↑y * I)) + M (↑x + ↑y * I))) ?m.2038
      simpa using ((massLe_meanSq s hδ ((abs_neg y).trans_le hy.le)).add
        (massLe_meanSq s hδ hy.le)).const_mul (c := 2⁻¹) (by norm_num))
    (by simp [M, area_neg hδ, meanSq_neg]) (fun x => by
      --> x : ℝ  ⊢ ‖↑(M ↑x)‖ * x ^ 2 ≤ 4 * π / V.δ ^ 4 * 4 ^ 2 * C
      have := V.meanSq_nonneg s x
      --> this : 0 ≤ V.meanSq s ↑x
      grw [Complex.norm_of_nonneg (pos x), ← hC x, ← pow_le_pow_left₀ (by positivity) (decay x) 2]
      --> ⊢ M ↑x * x ^ 2 ≤ 4 * π / V.δ ^ 4 * (‖jumpHat V.δ ↑x‖ * |x|) ^ 2 * V.meanSq s ↑x
      simp only [M, area, mul_pow, sq_abs]
      --> ⊢ 4 * π / V.δ ^ 4 * ‖jumpHat V.δ ↑x‖ ^ 2 * V.meanSq s ↑x * x ^ 2 ≤ 4 * π / V.δ ^ 4 * (‖jumpHat V.δ ↑x‖ ^ 2 * x ^ 2) * V.meanSq s ↑x
      linarith) hc
  --> sum : Summable fun n => ↑(M ↑(midNode c n))
  --> key : ‖(∫ (x : ℝ), ↑(M ↑x)) / 2 - ↑c * ∑' (n : ℕ), ↑(M ↑(midNode c n))‖ ≤ 2⁻¹ * (2 * ∑ j ∈ range V.count, swell (τ * (2 * V.δ)) (j + 1) * V.power s j + 2 * ∑ j ∈ range V.count, swell (τ * (2 * V.δ)) (j + 1) * V.power s j) * geomTail (2 * π * τ / c) 1
  have real : ∫ x : ℝ, M x ≤ 2 * ∑ j ∈ range V.count, V.power s j := by
    simpa [swell] using (massLe_meanSq s hδ abs_zero.le).le
  rw [integral_complex_ofReal] at key
  --> key : ‖↑(∫ (x : ℝ), M ↑x) / 2 - …‖ ≤ …
  norm_cast at key sum
  --> key : ‖(∫ (x : ℝ), M ↑x) / 2 - c * ∑' (a : ℕ), M ↑(midNode c a)‖ ≤ 2⁻¹ * (2 * ∑ x ∈ range V.count, swell (τ * (2 * V.δ)) (x + 1) * V.power s x + 2 * ∑ x ∈ range V.count, swell (τ * (2 * V.δ)) (x + 1) * V.power s x) * geomTail (2 * π * τ / c) 1
  --> sum : Summable fun x => M ↑(midNode c x)
  simp only [add_mul, one_mul, sum_add_distrib, mul_assoc (2 * geomTail _ _), ← mul_sum]
  --> ⊢ … ≤ ∑ x ∈ range V.count, V.power s x + 2 * geomTail (2 * π * τ / c) 1 * ∑ i ∈ range V.count, swell (τ * (2 * V.δ)) (i + 1) * V.power s i
  linear_combination (abs_le.1 key).1 + real / 2 + c * sum.sum_le_tsum (range N) fun _ _ => pos _

end WaveTable

end Jellium.Sharp.Grid

end

end Jellium.Upper.Sharp.Quadrature.Field

section Jellium.Upper.Sharp.Quadrature.Table

/-!
# The table of the energy of two shells

The soft energy is a finite table of waves, plus the middle ranges of the tips, plus a tiny error.
The table consists of four products of partial waves, or nine with a brake, so its norms follow from
those of each shell.

The *soft* energy of two dipoles lacks the hard core between their tips. The table blurs two tips
still more, and their *middle range* is the difference. The dipoles have the shells `a` and `b` and
the axes `n` and `m`. The middle of the second is the origin, and that of the first lies at `r` on
the polar axis. The function `Γ` will be their remainder.

## Main statements

* `grid_power_eq`: the checker's norms are those of the table.
* `HasFans.norm_sub_tableTerm_le`: what the table changes in the integrand.
* `HasFans.tableTerm_eq`: the new integrand consists of entire functions.
-/

open MeasureTheory Finset Real Numerics Jellium.Math Jellium.Kick Jellium.Growth Jellium.Dipoles
open scoped Shortcuts ComplexConjugate RealInnerProductSpace

noncomputable section

namespace Jellium.Sharp.Grid

variable (Γ : Dipole → Dipole → ℂ) (a b : ℕ) (r : ℝ)

/-- The blurred energy of a dipole of shell `a` and one of shell `b`. -/
def shellTable : WaveTable :=
  ⟨move_step / 2, move_count, fun j l =>
    (-1) ^ l.2 * ∑ e ∈ range brake_parts, ∑ f ∈ range brake_parts,
      grid_link j e f * (grid_wave a j e l.1 * grid_wave b j f l.2)⟩

/-- The pairs of degrees that we keep. -/
def degrees : Finset (ℕ × ℕ) := range (grid_degrees a) ×ˢ range (grid_degrees b)

/-- The soft energy times `Γ`, for two axes and the distance `r` of the middles. -/
def softTerm (n m : Space) : ℂ :=
  Brake.shellSoft shell_core a b n m (r • Dir.up) *
    onShells Γ (shell_length a) (shell_length b) (n, m) (r • Dir.up)

/-- The integrand `softTerm`, with the table and the middle ranges in place of the soft energy. -/
def tableTerm (n m : Dir) : ℂ :=
  ((shellTable a b).field (degrees a b) r n m +
      dataMove.tipEnergy (shell_length a • n) (shell_length b • m) (r • Dir.up) move_middle) *
    onShells Γ (shell_length a) (shell_length b) (n, m) (r • Dir.up)

/-- The tips (0), the cloud (1) or the current (2) of a shell, as the table has them. -/
def wavePart (j e : ℕ) : ℝ → ℂ := zonalSum (grid_degrees a) (grid_wave a j e ·)

@[simp] theorem two_mul_δ : 2 * (shellTable a b).δ = move_step := mul_div_cancel₀ _ two_ne_zero

@[simp] theorem count_shellTable : (shellTable a b).count = move_count := rfl

theorem sum_parts {M : Type} [AddCommMonoid M] (F : ℕ → ℕ → M) :
    ∑ e ∈ range brake_parts, ∑ l ∈ range (grid_degrees a), F e l =
      ∑ l ∈ range (grid_degrees a), ∑ e ∈ range brake_parts, F e l := sum_comm

theorem amplitude_shellTable (n m : Space) (j : ℕ) (ω : Space) :
    (shellTable a b).amplitude (degrees a b) n m j ω =
      ∑ e ∈ range brake_parts, ∑ f ∈ range brake_parts,
        grid_link j e f * (wavePart a j e ⟪ω, n⟫ * wavePart b j f (-⟪ω, m⟫)) := by
  simp only [wavePart, zonalSum, sum_mul_sum, zonal_neg]
  --> ⊢ … = ∑ x ∈ range brake_parts, ∑ x_1 ∈ range brake_parts, ↑(grid_link j x x_1) * ∑ i ∈ range (grid_degrees a), ∑ j_1 ∈ range (grid_degrees b), ↑(grid_wave a j x i) * ↑(zonal i ⟪ω, n⟫) * (↑(grid_wave b j x_1 j_1) * ↑((-1) ^ j_1 * zonal j_1 ⟪ω, m⟫))
  push_cast [WaveTable.amplitude, shellTable, degrees, sum_product, mul_sum, sum_mul, sum_parts]
  congr! 4; /-> a✝³ : x✝³ ∈ range (grid_degrees a);  a✝² : x✝² ∈ range (grid_degrees b);  a✝¹ : x✝¹ ∈ range brake_parts;  a✝ : x✝ ∈ range brake_parts  ⊢ (-1) ^ x✝² * (↑(grid_link j x✝¹ x✝) * (↑(grid_wave a j x✝¹ x✝³) * ↑(grid_wave b j x✝ x✝²))) * (↑(zonal x✝³ ⟪ω, n⟫) * ↑(zonal x✝² ⟪ω, m⟫)) = ↑(grid_link j x✝¹ x✝) * (↑(grid_wave a j x✝¹ x✝³) * ↑(zonal x✝³ ⟪ω, n⟫) * (↑(grid_wave b j x✝ x✝²) * ((-1) ^ x✝² * ↑(zonal x✝² ⟪ω, m⟫)))) -/ ring

/-- The checker's norm of one wave number, with the powers `u` and `v` of the two swells. -/
theorem grid_power_eq (j u v : ℕ) :
    grid_power a b j u v = ∑ l ∈ degrees a b,
      grid_swell a l.1 ^ u * grid_swell b l.2 ^ v * (shellTable a b).power {l} j := by
  simp only [grid_power, grid_gram, WaveTable.power, two_mul_δ, sharp_mid_eq, degrees, sum_parts,
    sum_product_right, mul_sum (range (grid_degrees _)), sum_mul (range (grid_degrees _))]
  congr! 2
  --> a✝¹ : x✝¹ ∈ range (grid_degrees b);  a✝ : x✝ ∈ range (grid_degrees a)  ⊢ (long)
  simp only [shellTable, sum_singleton, mul_pow, pow_right_comm (-1 : ℝ) _ 2, neg_one_sq, one_pow]
  unfold brake_parts
  split <;> simp only [sum_range_succ, sum_range_zero] <;> ring

variable {Γ a b r} {X : ℝ}

theorem HasFans.isBdd_softTerm (H : HasFans) (h : IsCorrelation Γ) :
    IsBdd fun p : ℝ × Dir × Dir => softTerm Γ a b p.1 p.2.1 p.2.2 :=
  ((H.brake.isPairKernel a b H.core_pos).isBdd.mul (h.shells _ _).isBdd).comp
    fun p : ℝ × Dir × Dir => ((p.2.1, p.2.2), p.1 • Dir.up)

theorem tipEnergy_map (U : Space ≃ₗᵢ[ℝ] Space) (x y z : Space) :
    dataMove.tipEnergy (U x) (U y) (U z) move_middle = dataMove.tipEnergy x y z move_middle := by
  simp only [Move.tipEnergy, dataMove.kernel_congr (U.norm_map _), ← U.map_smul, ← U.map_add,
    ← U.map_sub, U.norm_map]

section Symmetry

variable (hs : IsSymmetric Γ)
include hs

theorem isAxial_tableTerm : IsAxial (tableTerm Γ a b r) := fun θ θ' φ φ' ψ => by
  --> ⊢ tableTerm Γ a b r (polarDir θ (ψ - φ)) (polarDir θ' (ψ - φ')) = tableTerm Γ a b r (polarDir θ φ) (polarDir θ' φ')
  obtain ⟨U, up, e⟩ := exists_mirror ψ
  --> U : Space ≃ₗᵢ[ℝ] Space;  up : U ↑Dir.up = ↑Dir.up
  --> e : ∀ (s φ c : ℝ), U !₂[s * cos φ, s * sin φ, c] = !₂[s * cos (ψ - φ), s * sin (ψ - φ), c]
  unfold tableTerm
  refine congrArg₂ _ (congrArg₂ _ (WaveTable.isAxial_field ..) ?_) ?_ <;> symm <;>
    [rw [← tipEnergy_map U]; rw [← hs.isotropic _ _ U]] <;> simp only [U.map_smul, up, polarDir, e]

theorem tableTerm_neg (n m : Dir) : tableTerm Γ a b (-r) (-n) (-m) = tableTerm Γ a b r n m := by
  rw [tableTerm, ← tipEnergy_map (.neg ℝ), ← hs.isotropic _ _ (.neg ℝ)]
  simp [tableTerm, WaveTable.field_neg]

/-- Exchanging the two dipoles conjugates the integrand. -/
theorem tableTerm_comm (n m : Dir) : tableTerm Γ a b r n m = conj (tableTerm Γ b a r m n) := by
  rw [tableTerm, tableTerm, map_mul, map_add]
  refine congrArg₂ _ (congrArg₂ _ ?_ ?_) ?_
  --> ⊢ (shellTable a b).field (degrees a b) ↑r ↑n ↑m = (starRingEnd ℂ) ((shellTable b a).field (degrees b a) ↑r ↑m ↑n)
  · have real (a j e c) : conj (wavePart a j e c) = wavePart a j e c := by simp [wavePart, zonalSum]
    rw [← WaveTable.field_neg]
    --> ⊢ (shellTable a b).field (degrees a b) (-↑r) (-↑n) (-↑m) = …
    simp only [WaveTable.field, rayField, map_sum, ← integral_conj, amplitude_shellTable, map_mul]
    refine sum_congr rfl fun j _ => integral_congr_ae (.of_forall fun ω =>
      congrArg₂ _ (sum_comm.trans ?_) (by simp [← Complex.exp_conj]))
    --> j : ℕ;  x✝ : j ∈ range (shellTable b a).count;  ω : Dir
    --> ⊢ ∑ y ∈ range brake_parts, ∑ x ∈ range brake_parts, ↑(grid_link j x y) * (wavePart a j x ⟪↑ω, -↑n⟫ * wavePart b j y (-⟪↑ω, -↑m⟫)) = ∑ x ∈ range brake_parts, ∑ x_1 ∈ range brake_parts, (starRingEnd ℂ) ↑(grid_link j x x_1) * ((starRingEnd ℂ) (wavePart b j x ⟪↑ω, ↑m⟫) * (starRingEnd ℂ) (wavePart a j x_1 (-⟪↑ω, ↑n⟫)))
    simp only [real, Complex.conj_ofReal, inner_neg_right, neg_neg, grid_link, brake_blend,
      add_comm, mul_comm]
  --> ⊢ dataMove.tipEnergy (shell_length a • ↑n) (shell_length b • ↑m) (r • ↑Dir.up) move_middle = (starRingEnd ℂ) (dataMove.tipEnergy (shell_length b • ↑m) (shell_length a • ↑n) (r • ↑Dir.up) move_middle)
  · simp only [Move.tipEnergy, map_add, map_mul, Complex.conj_conj, Complex.conj_ofReal,
      sub_eq_add_neg, add_right_comm]
    ring
  --> ⊢ onShells Γ (shell_length a) (shell_length b) (↑n, ↑m) (r • ↑Dir.up) = (starRingEnd ℂ) (onShells Γ (shell_length b) (shell_length a) (↑m, ↑n) (r • ↑Dir.up))
  · rw [onShells, onShells, ← hs.swap, hs.comm, ← hs.motion (.constVSub ℝ (r • Dir.up.1))]
    simp [centred, sub_eq_add_neg]

end Symmetry

/-- The inequality of Cauchy and Schwarz, for profiles about two axes. -/
theorem mean_profiles_le {f g : ℝ → ℂ} {A B : ℝ} (hf : NormLe heightMeasure f A)
    (hg : NormLe heightMeasure g B) (n m : Dir) : ∫ ω, ‖f ⟪ω.1, n⟫ * g (-⟪ω.1, m⟫)‖ ∂𝕊 ≤ A * B := by
  simpa [real_inner_comm] using
    (hf.comp n.measurePreserving_inner).integral_norm_mul_le (hg.comp (-m).measurePreserving_inner)

theorem normLe_wavePart (a j e : ℕ) :
    NormLe heightMeasure (wavePart a j e) (grid_wave_norm a j e) :=
  (normLe_zonalSum _ _).mono (sqrt_le_sqrt (by norm_num [grid_gram, sq]))

/-- If the middles are far apart, then so are all ends. -/
theorem apart_middles (ha : 0 < shell_length a) (hb : 0 < shell_length b) (n m : Dir)
    {x : Space} {g : ℝ} (h : g + (shell_length a + shell_length b) / 2 ≤ ‖x‖) :
    Apart (ofDipole ((x, x) + centred (shell_length a • n)))
      (centred (shell_length b • m)) g g g g := by
  have key (u v : Space) (e : ‖u‖ = 2⁻¹ * shell_length a ∧ ‖v‖ = 2⁻¹ * shell_length b) :
      g ≤ ‖x + u - v‖ := by linarith [norm_sub_norm_le (x + u) v, norm_le_add_norm_add x u]
  constructor <;> exact key _ _ (by simp [centred, norm_smul, abs_of_pos, ha, hb])

namespace HasFans

variable (H : HasFans)
include H

theorem δ_pos : 0 < (shellTable a b).δ := half_pos H.blur.step_pos

omit H in
/-- We bound each product by itself. -/
theorem mean_links_le {F : ℕ → ℕ → Dir → ℂ} {B : ℕ → ℕ → ℝ} (j : ℕ)
    (h : ∀ e f, ∫ ω, ‖F e f ω‖ ∂𝕊 ≤ B e f) (hF : ∀ e f, Continuous (F e f)) :
    ∫ ω, ‖∑ e ∈ range brake_parts, ∑ f ∈ range brake_parts, grid_link j e f * F e f ω‖ ∂𝕊 ≤
      ∑ e ∈ range brake_parts, ∑ f ∈ range brake_parts, |grid_link j e f| * B e f := by
  simp only [← sum_product']
  --> ⊢ ∫ (ω : Dir), ‖∑ x ∈ range brake_parts ×ˢ range brake_parts, ↑(grid_link j x.1 x.2) * F x.1 x.2 ω‖ ∂𝕊 ≤ ∑ x ∈ range brake_parts ×ˢ range brake_parts, |grid_link j x.1 x.2| * B x.1 x.2
  refine (integral_mono hasMean hasMean fun _ => norm_sum_le _ _).trans ?_
  --> ⊢ ∫ (x : Dir), ∑ i ∈ …, ‖↑(grid_link j i.1 i.2) * F i.1 i.2 x‖ ∂𝕊 ≤ …
  rw [integral_finsetSum _ fun _ _ => hasMean]
  --> ⊢ ∑ i ∈ …, ∫ (a : Dir), ‖↑(grid_link j i.1 i.2) * F i.1 i.2 a‖ ∂𝕊 ≤ …
  simp only [norm_mul, Complex.norm_real, integral_const_mul]
  --> ⊢ ∑ x ∈ …, ‖grid_link j x.1 x.2‖ * ∫ (a : Dir), ‖F x.1 x.2 a‖ ∂𝕊 ≤ …
  exact sum_le_sum fun _ _ => mul_le_mul_of_nonneg_left (h _ _) (abs_nonneg _)

/-- A crude bound on the table, if the imaginary part of the distance is at most `X`. -/
theorem norm_field_le {z : ℂ} (hz : |z.im| ≤ X) (n m : Dir) :
    ‖(shellTable a b).field (degrees a b) z n m‖ ≤ grid_table_size a b X := by
  grw [WaveTable.norm_field_le _ H.δ_pos hz, two_mul_δ]
  --> ⊢ ∑ j ∈ range (shellTable a b).count, (∫ (ω : Dir), ‖(shellTable a b).amplitude (degrees a b) (↑n) (↑m) j ↑ω‖ ∂𝕊) * rexp (X * midNode move_step j) ≤ grid_table_size a b X
  simp only [amplitude_shellTable]
  --> ⊢ ∑ x ∈ range (shellTable a b).count, (∫ (ω : Dir), ‖∑ e ∈ range brake_parts, ∑ f ∈ range brake_parts, ↑(grid_link x e f) * (wavePart a x e ⟪↑ω, ↑n⟫ * wavePart b x f (-⟪↑ω, ↑m⟫))‖ ∂𝕊) * rexp (X * midNode move_step x) ≤ grid_table_size a b X
  exact sum_le_sum fun j _ => mul_le_mul_of_nonneg_right
    (mean_links_le j
      (fun e f => mean_profiles_le (normLe_wavePart a j e) (normLe_wavePart b j f) n m)
      (by unfold wavePart; fun_prop)) (exp_nonneg _)

/-- The error of each part. -/
theorem normLe_sub_wavePart (ha : a < shell_count) {j : ℕ} (hj : j < move_count) (e : ℕ) :
    NormLe heightMeasure (fun c => Brake.shellPart a e (move_number j) c - wavePart a j e c)
      (grid_wave_error a j e) := by
  have lt : j < move_numbers := Nat.lt_add_right _ hj
  obtain _ | _ | e := e <;> [have := H.charges.tips ha (H.charges.number_pos j lt);
      have := H.charges.cloud_resized ha lt; have := H.brake.nearSeries ha lt 1] <;>
    exact (this _).of_eq (fun _ _ => rfl)
      (fun l hl => by simp [grid_wave, brake_source, hl.not_ge]) le_rfl

variable (ha : a < shell_count) (hb : b < shell_count)
include ha hb

/-- **The error of the table**, as an approximation to the blurred energy up to the distance `X`. -/
theorem norm_sub_field_le (hr : |r| ≤ X) (n m : Dir) :
    ‖Brake.shellSoft move_blur a b n m (r • Dir.up) - (shellTable a b).field (degrees a b) r n m‖ ≤
      grid_table_error a b X := by
  -- First we pass to the midpoint rule for the wave number, which still has the exact charges.
  refine (norm_sub_le_norm_sub_add_norm_sub _ _ _).trans
    (add_le_add (H.brake.norm_shellSoft_sub_le a b H.blur n m (by rwa [Dir.norm_smul])) ?_)
  --> ⊢ ‖∑ j ∈ range move_count, ∫ (ω : Dir), (∑ e ∈ range brake_parts, ∑ f ∈ range brake_parts, ↑(2 / π * move_step * brake_blend j e f) * (Brake.shellPart a e (move_number j) ⟪↑ω, ↑n⟫ * Brake.shellPart b f (move_number j) (-⟪↑ω, ↑m⟫))) * fourierWave (r • ↑Dir.up) (midNode move_step j • ↑ω) ∂𝕊 - …‖ ≤ grid_table_rest a b
  rw [WaveTable.field, rayField, count_shellTable, two_mul_δ, ← sum_sub_distrib]
  refine norm_sum_le_of_le _ fun j hj => ?_
  --> j : ℕ;  hj : j ∈ range move_count
  --> ⊢ ‖… - ∫ (ω : Dir), (shellTable a b).amplitude (degrees a b) (↑n) (↑m) j ↑ω * Complex.exp (-↑r * Complex.I * ↑⟪midNode move_step j • ↑ω, ↑Dir.up⟫) ∂𝕊‖ ≤ ∑ e ∈ range brake_parts, ∑ f ∈ range brake_parts, |grid_link j e f| * (grid_wave_error a j e * (grid_wave_norm b j f + grid_wave_error b j f) + grid_wave_norm a j e * grid_wave_error b j f)
  let part (a e : ℕ) := Brake.shellPart a e (move_number j)
  have cont (a e) := H.brake.continuous_shellPart a e (move_number j)
  --> cont : ∀ (a e : ℕ), Continuous (Brake.shellPart a e (move_number j))
  have cont' (a e) : Continuous (wavePart a j e) := continuous_zonalSum
  have near {a} (ha : a < shell_count) := H.normLe_sub_wavePart ha (mem_range.1 hj)
  -- In each product, we replace one factor after the other.
  --> near : ∀ {a : ℕ}, a < shell_count → ∀ (e : ℕ), NormLe heightMeasure (fun c => Brake.shellPart a e (move_number j) c - wavePart a j e c) (grid_wave_error a j e)
  refine le_trans ?_ (mean_links_le j
    (F := fun e f ω => part a e ⟪ω.1, n⟫ * part b f (-⟪ω.1, m⟫) -
      wavePart a j e ⟪ω.1, n⟫ * wavePart b j f (-⟪ω.1, m⟫))
    (fun e f => ?_) (by fun_prop))
  --> ⊢ … ≤ ∫ (ω : Dir), ‖∑ e ∈ range brake_parts, ∑ f ∈ range brake_parts, ↑(grid_link j e f) * (part a e ⟪↑ω, ↑n⟫ * part b f (-⟪↑ω, ↑m⟫) - wavePart a j e ⟪↑ω, ↑n⟫ * wavePart b j f (-⟪↑ω, ↑m⟫))‖ ∂𝕊
  · rw [← integral_sub hasMean hasMean]
    --> ⊢ ‖∫ (a_1 : Dir), (∑ e ∈ range brake_parts, ∑ f ∈ range brake_parts, … * (Brake.shellPart a e (move_number j) ⟪↑a_1, ↑n⟫ * Brake.shellPart b f (move_number j) (-⟪↑a_1, ↑m⟫))) * fourierWave (r • ↑Dir.up) (midNode move_step j • ↑a_1) - (shellTable a b).amplitude (degrees a b) (↑n) (↑m) j ↑a_1 * Complex.exp (-↑r * Complex.I * ↑⟪midNode move_step j • ↑a_1, ↑Dir.up⟫) ∂𝕊‖ ≤ …
    refine norm_integral_le_of_norm_le hasMean (.of_forall fun ω => ?_)
    --> ω : Dir
    --> ⊢ ‖(∑ e ∈ range brake_parts, ∑ f ∈ range brake_parts, … * (Brake.shellPart a e (move_number j) ⟪↑ω, ↑n⟫ * Brake.shellPart b f (move_number j) (-⟪↑ω, ↑m⟫))) * fourierWave (r • ↑Dir.up) (midNode move_step j • ↑ω) - (shellTable a b).amplitude (degrees a b) (↑n) (↑m) j ↑ω * Complex.exp (-↑r * Complex.I * ↑⟪midNode move_step j • ↑ω, ↑Dir.up⟫)‖ ≤ …
    rw [show Complex.exp _ = fourierWave (r • Dir.up) (midNode move_step j • ω) from
        congrArg _ (by rw [real_inner_smul_left _ _ r, real_inner_comm]; push_cast; /-> ⊢ -↑r * Complex.I * ↑⟪↑Dir.up, midNode move_step j • ↑ω⟫ = -(↑r * ↑⟪↑Dir.up, midNode move_step j • ↑ω⟫) * Complex.I -/ ring),
      ← sub_mul, norm_mul, norm_fourierWave, mul_one, amplitude_shellTable]
    --> ⊢ ‖∑ e ∈ range brake_parts, … - ∑ e ∈ range brake_parts, ∑ f ∈ range brake_parts, ↑(grid_link j e f) * (wavePart a j e ⟪↑ω, ↑n⟫ * wavePart b j f (-⟪↑ω, ↑m⟫))‖ ≤ …
    simp only [mul_sub, sum_sub_distrib]; /-> ⊢ … ≤ ‖∑ x ∈ range brake_parts, ∑ x_1 ∈ range brake_parts, ↑(grid_link j x x_1) * (part a x ⟪↑ω, ↑n⟫ * part b x_1 (-⟪↑ω, ↑m⟫)) - ∑ x ∈ range brake_parts, ∑ x_1 ∈ range brake_parts, ↑(grid_link j x x_1) * (wavePart a j x ⟪↑ω, ↑n⟫ * wavePart b j x_1 (-⟪↑ω, ↑m⟫))‖ -/ rfl
  --> e f : ℕ
  --> ⊢ ∫ (ω : Dir), ‖part a e ⟪↑ω, ↑n⟫ * part b f (-⟪↑ω, ↑m⟫) - wavePart a j e ⟪↑ω, ↑n⟫ * wavePart b j f (-⟪↑ω, ↑m⟫)‖ ∂𝕊 ≤ … + …
  · grw [← mean_profiles_le (near ha e) ((normLe_wavePart b j f).add (near hb f)) n m,
      ← mean_profiles_le (normLe_wavePart a j e) (near hb f) n m, ← integral_add hasMean hasMean]
    --> ⊢ … ≤ ∫ (a_1 : Dir), ‖(Brake.shellPart a e (move_number j) ⟪↑a_1, ↑n⟫ - wavePart a j e ⟪↑a_1, ↑n⟫) * (wavePart b j f (-⟪↑a_1, ↑m⟫) + (Brake.shellPart b f (move_number j) (-⟪↑a_1, ↑m⟫) - wavePart b j f (-⟪↑a_1, ↑m⟫)))‖ + ‖wavePart a j e ⟪↑a_1, ↑n⟫ * (Brake.shellPart b f (move_number j) (-⟪↑a_1, ↑m⟫) - wavePart b j f (-⟪↑a_1, ↑m⟫))‖ ∂𝕊
    exact integral_mono hasMean hasMean fun ω =>
      (congrArg norm (by ring)).trans_le (norm_add_le _ _)

variable (C : Continuation Γ)
include C

/-- The size of the remainder, if the middles are at least `X` apart. -/
theorem norm_onShells_le (n m : Dir) {x : Space} (h : X ≤ ‖x‖) :
    ‖onShells Γ (shell_length a) (shell_length b) (n, m) x‖ ≤
      grid_real_beyond a b (X - (shell_length a + shell_length b) / 2) :=
  C.norm_le_beyond H.toCaseChecks (inShell_centred ha (H.charges.length a ha).1.le n x)
    (inShell_smul H.charges hb m)
    (apart_middles (H.charges.length a ha).1 (H.charges.length b hb).1 n m (by linarith))

/-- What the table changes in the integrand, between two distances. -/
theorem norm_sub_tableTerm_le {X' : ℝ} (hr : |r| ∈ Set.Icc X' X) (n m : Dir) :
    ‖softTerm Γ a b r n m - tableTerm Γ a b r n m‖ ≤
      grid_table_error a b X *
        grid_real_beyond a b (X' - (shell_length a + shell_length b) / 2) := by
  rw [softTerm, tableTerm, ← sub_mul, Brake.shellSoft_eq_add H.core_pos H.blur.blur_pos]
  --> ⊢ ‖((Brake.shellSoft move_blur a b (↑n) (↑m) (r • ↑Dir.up) + dataMove.tipEnergy (shell_length a • ↑n) (shell_length b • ↑m) (r • ↑Dir.up) fun t => move_blurred shell_core t - move_blurred move_blur t) - ((shellTable a b).field (degrees a b) ↑r ↑n ↑m + dataMove.tipEnergy (shell_length a • ↑n) (shell_length b • ↑m) (r • ↑Dir.up) move_middle)) * onShells Γ (shell_length a) (shell_length b) (↑n, ↑m) (r • ↑Dir.up)‖ ≤ …
  exact norm_mul_le_of_le
    ((congrArg norm (add_sub_add_right_eq_sub _ _ _)).trans_le (H.norm_sub_field_le ha hb hr.2 n m))
    (H.norm_onShells_le ha hb C n m (by simpa [norm_smul] using hr.1))

/-- The integrand, in terms of entire functions. -/
theorem tableTerm_eq (r : ℝ) (n m : Dir) :
    tableTerm Γ a b r n m =
      ((shellTable a b).field (degrees a b) r n m +
          middleRanges a b (centred (shell_length b • m)) (rod a r (ofSpace n))) *
        C.value a b (centred (shell_length b • m)) (rod a r (ofSpace n)) := by
  rw [rod_ofReal, H.middleRanges_ofDipole,
    C.eq (inShell_centred ha (H.charges.length a ha).1.le n _) (inShell_smul H.charges hb m),
    tableTerm, onShells]

theorem continuous_tableTerm (r : ℝ) :
    Continuous fun p : Dir × Dir => tableTerm Γ a b r p.1 p.2 := by
  simp only [H.tableTerm_eq ha hb C]; /-> ⊢ Continuous fun p => ((shellTable a b).field (degrees a b) ↑r ↑p.1 ↑p.2 + middleRanges a b (centred (shell_length b • ↑p.2)) (rod a (↑r) (ofSpace ↑p.1))) * C.value a b (centred (shell_length b • ↑p.2)) (rod a (↑r) (ofSpace ↑p.1)) -/ fun_prop

end HasFans

end Jellium.Sharp.Grid

end

end Jellium.Upper.Sharp.Quadrature.Table

section Jellium.Upper.Sharp.Quadrature.Burden

/-!
# The burden of a box

The size of the remainder explodes with the heights of the ends. But it is invariant under complex
rigid motions, so for each box we choose a frame in which both dipoles share the height.

The error of a rule is a mean of `|V R|` on the edges of a complex strip. The energy `V` is a table
`V₀` plus the `middleRanges`, and we split `|V₀ R| ≤ λ |V₀|² + |R|² / 4λ`. The *burden* is what this
leaves to the remainder `R`. It has the form

    α |R|² + β |R| |middles|,

where we call `α` and `β` the two *prices*. The other words are those of `Size.lean`.

## Main statements

* `Continuation.burdens_le`: the burden on both edges, in any frame.
* `Continuation.burdens_le_slid` and `Continuation.burdens_le_spun`: our frames for a complex
  distance and for a complex angle.
-/

open Real Numerics Jellium.Math Jellium.Kick Jellium.Growth Jellium.Dipoles
open scoped Shortcuts RealInnerProductSpace

noncomputable section

namespace Jellium.Sharp.Grid.Continuation

variable {Γ : Dipole → Dipole → ℂ} (C : Continuation Γ) {a b c xx yy xy yx : ℕ} {α β : ℝ}
  {A : ComplexEnds} {B : Dipole} {p : ComplexPoint}

/-- The square of the size at the price `α`, and its product with the middle ranges at `β`. -/
def burden (α β : ℝ) (a b : ℕ) (B : Dipole) (A : ComplexEnds) : ℝ :=
  α * ‖C.value a b B A‖ ^ 2 + β * (‖C.value a b B A‖ * ‖middleRanges a b B A‖)

/-- The sum of the burdens on both edges of a strip, whose ends are complex conjugates. -/
def burdens (α β : ℝ) (a b : ℕ) (B : Dipole) (A : ComplexEnds) : ℝ :=
  C.burden α β a b B A + C.burden α β a b B (star A)

@[fun_prop]
theorem continuous_burden :
    Continuous fun p : Dipole × ComplexEnds => C.burden α β a b p.1 p.2 := by
  unfold burden; /-> ⊢ Continuous fun p => α * ‖C.value a b p.1 p.2‖ ^ 2 + β * (‖C.value a b p.1 p.2‖ * ‖middleRanges a b p.1 p.2‖) -/ fun_prop

theorem burdens_swap : C.burdens α β a b B.swap A.swap = C.burdens α β a b B A := by
  have e (A) : C.burden α β a b B.swap (star A).swap = C.burden α β a b B A := by
    simp only [burden, C.swap, norm_middleRanges_swap]
  rw [burdens, burdens, ← e, ← e, star_star, add_comm]
  --> ⊢ C.burden α β a b (Prod.swap B) (star (Prod.swap A)) + C.burden α β a b (Prod.swap B) (Prod.swap A) = C.burden α β a b (Prod.swap B) (Prod.swap (star A)) + C.burden α β a b (Prod.swap B) (Prod.swap A)
  rfl

variable (H : CaseChecks) (h : HasCharges) (pos : 0 ≤ α ∧ 0 ≤ β) (hA : IsRod a c A)
  (hB : InShell b B)
include H h pos hA hB

/-- **The burden in any frame.** It is a sum of hyperbolic cosines of the contacts. -/
theorem burdens_le {own first second d e lxx lyy lxy lyx : ℕ}
    (g : Apart A B (xx / 256) (yy / 256) (xy / 256) (yx / 256))
    (framed : ∀ A', A' = A ∨ A' = star A → Framed A' B own first second d e lxx lyy lxy lyx) :
    C.burdens α β a b B A ≤
      grid_burden c a b α β xx yy xy yx own first second d e lxx lyy lxy lyx := by
  obtain ⟨_, _⟩ := pos
  --> left✝ : 0 ≤ α;  right✝ : 0 ≤ β
  have le (s) (hs : s < 2) : |contact s B A| ≤ _ := (abs_sub_comm ..).trans_le <|
    (abs_sub _ _).trans (add_le_add (H.abs_im_le hs hA.fst g.kets) (H.abs_im_le hs hA.snd g.bras))
  --> le : ∀ s < 2, |contact s B A| ≤ strip_beyond (3 * c + s) 2 (xx / 16) + strip_beyond (3 * c + s) 2 (yy / 16)
  have mono {x y} (h : |x| ≤ y) := cosh_le_cosh.2 (h.trans (le_abs_self y))
  --> mono : ∀ {x y : ℝ}, |x| ≤ y → cosh x ≤ cosh y
  have one (s hs) := mono (le s hs)
  --> one : ∀ s < 2, cosh (contact s B A) ≤ cosh (strip_beyond (3 * c + s) 2 (xx / 16) + strip_beyond (3 * c + s) 2 (yy / 16))
  have two (s hs t ht) := mono ((abs_add_le _ _).trans (add_le_add (le s hs) (le t ht)))
  --> two : ∀ s < 2, ∀ t < 2, cosh (contact s B A + contact t B A) ≤ cosh (strip_beyond (3 * c + s) 2 (xx / 16) + strip_beyond (3 * c + s) 2 (yy / 16) + (strip_beyond (3 * c + t) 2 (xx / 16) + strip_beyond (3 * c + t) 2 (yy / 16)))
  grw [burdens, burden, burden, (H.norm_middleRanges_le h hA hB.1 g).trans (le_abs_self _),
    (H.norm_middleRanges_le h hA.star hB.1 g.star).trans (le_abs_self _),
    C.le hA hB g (framed _ (.inl rfl)), C.le hA.star hB g.star (framed _ (.inr rfl))]
  simp only [grid_burden, grid_contact, contact_star, cosh_eq, exp_neg, exp_add,
    Finset.sum_range_succ, Finset.sum_range_zero] at one two ⊢
  --> one : ∀ s < 2, (rexp (contact s B A) + (rexp (contact s B A))⁻¹) / 2 ≤ (rexp (strip_beyond (3 * c + s) 2 (xx / 16)) * rexp (strip_beyond (3 * c + s) 2 (yy / 16)) + (rexp (strip_beyond (3 * c + s) 2 (xx / 16)) * rexp (strip_beyond (3 * c + s) 2 (yy / 16)))⁻¹) / 2
  --> ⊢ (long)
  set u := grid_term 0 ..
  set v := grid_term 1 ..
  set w := grid_term 2 ..
  set m := |grid_tip a * _ * _|
  obtain ⟨_, _, _⟩ : 0 ≤ u ∧ 0 ≤ v ∧ 0 ≤ w := ⟨abs_nonneg _, abs_nonneg _, abs_nonneg _⟩
  linear_combination 2 * (2 * α * w + β * m) * (u * one 0 two_pos + v * one 1 one_lt_two) +
    2 * α * (u ^ 2 * two 0 two_pos 0 two_pos + 2 * u * v * two 0 two_pos 1 one_lt_two +
      v ^ 2 * two 1 one_lt_two 1 one_lt_two)

/-- **After an imaginary shift** along the polar axis, we shift all ends half of the way back. The
numbers from `d` to `lyx` bound the components of the six gaps along that axis. -/
theorem burdens_le_slid {d e lxx lyy lxy lyx : ℕ} {t : ℝ}
    (g : Apart A B (xx / 256) (yy / 256) (xy / 256) (yx / 256))
    (im : A.1.im = t • Dir.up ∧ A.2.im = t • Dir.up) :
    letI L (n : ℕ) (v : Space) := 256 * |v 2| ≤ n; letI half := grid_above c (grid_level c / 2)
    L d (A.1 - A.2).re → L e (B.1 - B.2) → L lxx (A.1.re - B.1) → L lyy (A.2.re - B.2) →
    L lxy (A.1.re - B.2) → L lyx (A.2.re - B.1) →
    C.burdens α β a b B A ≤ grid_burden c a b α β xx yy xy yx half half half
      (grid_bond (grid_length a) d) (grid_bond (grid_length b) e) (grid_bond xx lxx)
      (grid_bond yy lyy) (grid_bond xy lxy) (grid_bond yx lyx) := by
  refine fun hd he hxx hyy hxy hyx => C.burdens_le H h pos hA hB g fun A' edge => ?_
  --> hd : (fun n v => 256 * |v.ofLp 2| ≤ ↑n) d (A.1 - A.2).re
  --> he : (fun n v => 256 * |v.ofLp 2| ≤ ↑n) e (B.1 - B.2)
  --> hxx : (fun n v => 256 * |v.ofLp 2| ≤ ↑n) lxx (A.1.re - B.1)
  --> hyy : (fun n v => 256 * |v.ofLp 2| ≤ ↑n) lyy (A.2.re - B.2)
  --> hxy : (fun n v => 256 * |v.ofLp 2| ≤ ↑n) lxy (A.1.re - B.2)
  --> hyx : (fun n v => 256 * |v.ofLp 2| ≤ ↑n) lyx (A.2.re - B.1);  A' : ComplexEnds
  --> edge : A' = A ∨ A' = star A
  --> ⊢ Framed A' B (grid_above c (grid_level c / 2)) (grid_above c (grid_level c / 2)) (grid_above c (grid_level c / 2)) (grid_bond (grid_length a) d) (grid_bond (grid_length b) e) (grid_bond xx lxx) (grid_bond yy lyy) (grid_bond xy lxy) (grid_bond yx lyx)
  obtain ⟨u, abs, re, im'⟩ : ∃ u, |u| = |t| ∧ (A'.1.re = A.1.re ∧ A'.2.re = A.2.re) ∧
      A'.1.im = u • Dir.up ∧ A'.2.im = u • Dir.up := by
    obtain rfl | rfl := edge; exacts [⟨t, by simp [im]⟩, ⟨-t, by simp [im]⟩]
  let o := (u / 2 * .I : ℂ) • ofSpace Dir.up
  let Low (p : ComplexPoint) := ∃ v, |v| = |t| / 2 ∧ (p - o).im = v • Dir.up
  have own {p : ComplexPoint} (h : p.im = u • Dir.up) : Low p :=
    ⟨u / 2, by simp [abs_div, abs], by simp [o, h]; /-> p : ComplexPoint;  h : p.im = u • ↑Dir.up  ⊢ u • ↑Dir.up - (u / 2) • ↑Dir.up = (u / 2) • ↑Dir.up -/ module⟩
  have real (x) : Low (ofSpace x) := ⟨-(u / 2), by simp [abs_div, abs], by simp [o]⟩
  have half {p} (low : Low p) := atHeight_half (p := p - o) hA.fst.1 <| by
    --> p : ComplexPoint;  low : Low p  ⊢ ‖(p - o).im‖ ≤ strip_height c / 2
    obtain ⟨v, hv, e⟩ := low
    --> he : (fun n v => 256 * |v.ofLp 2| ≤ ↑n) e✝ (B.1 - B.2);  v : ℝ;  hv : |v| = |t| / 2
    --> e : (p - o).im = v • ↑Dir.up
    grw [← hA.fst.2, e, im.1, Dir.norm_smul, Dir.norm_smul, hv]
  --> half : ∀ {p : ComplexPoint}, Low p → AtHeight (grid_above c (grid_level c / 2)) (p - o)
  have link {p q} {v : Space} {gap n : ℕ} (hp : Low p) (hq : Low q) (le : gap / 256 ≤ ‖v‖)
      (lean : 256 * |v 2| ≤ n) (e : (p - q).re = v) : Bonded (grid_bond gap n) (p - o) (q - o) := by
    obtain ⟨⟨_, -, hp⟩, _, -, hq⟩ := And.intro hp hq
    --> hp : (p - o).im = w✝¹ • ↑Dir.up;  hq : (q - o).im = w✝ • ↑Dir.up
    rw [← sub_sub_sub_cancel_right p q o] at e
    --> e : (p - o - (q - o)).re = v
    refine Leans.bonded ?_ lean (e ▸ le)
    --> ⊢ Leans |v.ofLp 2| (p - o) (q - o)
    rintro _ (rfl | rfl) <;> simp only [e, hp, hq, Dir.norm_smul] <;> simp [inner_space, Dir.up]
  refine ⟨(· - o), isRigid_sub _ _,
    ⟨half (own im'.1), half (own im'.2), half (real _), half (real _)⟩,
    link (own im'.1) (own im'.2) (words_le hA.le_norm_re) hd ?_,
    link (real _) (real _) (words_le hB.2.ge) he ?_, link (own im'.1) (real _) g.kets hxx ?_,
    link (own im'.2) (real _) g.bras hyy ?_, link (own im'.1) (real _) g.ket_bra hxy ?_,
    link (own im'.2) (real _) g.bra_ket hyx ?_⟩ <;> simp [re]

/-- **After an imaginary rotation** about the middle `o`, we turn all ends partly back. The complex
ends `o ± p` are between `a₀` and `a₁` from the axis, and the real ones within `r₀` and `r₁`. Seen
along the axis, the angles of the real ends with `p` have at most the sines `s₀` and `s₁`, and their
mutual angle has at most the sine `s`. All these count 256ths. -/
theorem burdens_le_spun {K : Space →ₗ[ℝ] Space} {o : Space} {η : ℝ} {a₀ a₁ r₀ r₁ s₀ s₁ s : ℕ}
    (g : Apart A B (xx / 256) (yy / 256) (xy / 256) (yx / 256)) (hK : IsRotationGenerator K)
    (ends : A = (ofSpace o + p, ofSpace o + -p)) (im : p.im = tanh η • K p.re)
    (high : ‖p.im‖ = strip_height c) (arm : Between a₀ a₁ (256 * ‖K p.re‖))
    (far : 256 * ‖K (B.1 - o)‖ ≤ r₀ ∧ 256 * ‖K (B.2 - o)‖ ≤ r₁)
    (sine : HasSine K (s₀ / 256) p.re (B.1 - o) ∧ HasSine K (s₁ / 256) p.re (B.2 - o) ∧
      HasSine K (s / 256) (B.1 - o) (B.2 - o)) :
    C.burdens α β a b B A ≤ grid_spun c a b α β xx yy xy yx a₀ a₁ r₀ r₁ s₀ s₁ s := by
  unfold grid_spun
  extract_lets top reach spin stretch height link
  --> top reach spin stretch : ℕ;  height : ℕ → ℕ;  link : ℕ → ℕ → ℕ → ℕ → ℕ → ℕ
  --> ⊢ C.burdens α β a b B A ≤ grid_burden c a b α β xx yy xy yx (height (stretch * top - spin * a₀)) (height (spin * r₀)) (height (spin * r₁)) (link (grid_root (grid_length a ^ 2 + 4 * top ^ 2)) (2 * top) a₁ a₁ 0) (link (grid_length b) 0 r₀ r₁ s) (link xx top a₁ r₀ s₀) (link yy top a₁ r₁ s₁) (link xy top a₁ r₁ s₁) (link yx top a₁ r₀ s₀)
  refine C.burdens_le H h pos hA hB g fun A' edge => ?_
  -- On either edge, we orient the axis so that the angle is positive.
  --> A' : ComplexEnds;  edge : A' = A ∨ A' = star A
  --> ⊢ Framed A' B … (height (spin * r₀)) (height (spin * r₁)) … (link (grid_length b) 0 r₀ r₁ s) (link xx top a₁ r₀ s₀) (link yy top a₁ r₁ s₁) (link xy top a₁ r₁ s₁) (link yx top a₁ r₀ s₀)
  wlog same : A' = A generalizing A p η
  --> same : ¬A' = A
  · exact this hA.star g.star (p := star p) (η := -η) (by simp [ends, Prod.star_def, star_ofSpace])
      (by simp [im]) (by simpa) arm sine (by tauto) (by tauto)
  --> same : A' = A
  wlog forward : 0 ≤ tanh η generalizing K η
  --> forward : ¬0 ≤ tanh η
  · exact this hK.neg (by simpa [-map_sub]) (η := -η) (by simpa) (by simpa)
      (by simpa [HasSine, -map_sub] using sine) (by simpa using le_of_not_ge forward)
  --> forward : 0 ≤ tanh η
  subst same ends
  --> hA : IsRod a c (ofSpace o + p, ofSpace o + -p)
  --> g : Apart (ofSpace o + p, ofSpace o + -p) B (↑xx / 256) (↑yy / 256) (↑xy / 256) (↑yx / 256)
  --> edge : (ofSpace o + p, ofSpace o + -p) = (ofSpace o + p, ofSpace o + -p) ∨ (ofSpace o + p, ofSpace o + -p) = star (ofSpace o + p, ofSpace o + -p)
  --> ⊢ Framed (ofSpace o + p, ofSpace o + -p) B … (height (spin * r₀)) (height (spin * r₁)) … (link (grid_length b) 0 r₀ r₁ s) (link xx top a₁ r₀ s₀) (link yy top a₁ r₁ s₁) (link xy top a₁ r₁ s₁) (link yx top a₁ r₀ s₀)
  obtain ⟨G, frame, moved⟩ := hK.exists_frame (S := spin / 4096) (by positivity) o
  --> G : ComplexPoint → ComplexPoint;  frame : IsRigid G
  --> moved : ∀ (p : ComplexPoint), IsTurned K p → ‖(G (ofSpace o + p)).im‖ = |√(1 + (↑spin / 4096) ^ 2) * ‖p.im‖ - ↑spin / 4096 * ‖K p.re‖| ∧ ∀ (q : ComplexPoint), IsTurned K q → ‖(p - q).re‖ - ↑spin / 4096 * ‖(p - q).im‖ ≤ ‖(G (ofSpace o + p) - G (ofSpace o + q)).re‖ ∧ ∀ s ≥ 0, HasSine K s p.re q.re → Leans (√(1 + (↑spin / 4096) ^ 2) * max ‖K p.re‖ ‖K q.re‖ * s) (G (ofSpace o + p)) (G (ofSpace o + q))
  have cosh : √(1 + (spin / 4096) ^ 2) ≤ stretch / 4096 := by
    grw [sqrt_one_add_le (le_trans (by simp) (sq_nonneg _)), Nat.cast_add, ← le_grid_ceiling]
    --> ⊢ 1 + (↑spin / 4096) ^ 2 / 2 ≤ (↑4096 + ↑(spin ^ 2) / ↑8192) / 4096
    push_cast; /-> ⊢ 1 + (↑spin / 4096) ^ 2 / 2 ≤ (4096 + ↑spin ^ 2 / 8192) / 4096 -/ linarith
  have level : top = 256 * strip_height c := grid_level_eq c
  have cap {x : ℝ} {n : ℕ} (le : 256 * x ≤ n) (hn : n ≤ max a₁ reach) :
      spin / 4096 * x ≤ strip_height c := by
    have : spin * n ≤ 4096 * top :=
      (Nat.mul_le_mul (min_le_right ..) hn).trans (Nat.div_mul_le_self ..)
    rify at this
    --> this : ↑spin * ↑n ≤ 4096 * ↑top
    grw [← le] at this; /-> this : ↑spin * (256 * x) ≤ 4096 * ↑top -/ linarith
  have above {q : ComplexPoint} {n : ℕ} (le : ‖q.im‖ ≤ strip_height c) (hn : 1048576 * ‖q.im‖ ≤ n) :
      AtHeight (height n) q :=
    atHeight_above ⟨hA.fst.1, le⟩ (by grw [← le_grid_ceiling]; push_cast; /-> q : ComplexPoint;  n : ℕ;  le : ‖q.im‖ ≤ strip_height c;  hn : 1048576 * ‖q.im‖ ≤ ↑n  ⊢ 256 * ‖q.im‖ ≤ ↑n / 4096 -/ linarith)
  have tip : IsTurned K p := ⟨_, ⟨forward, (tanh_lt_one η).le⟩, im⟩
  have real (x) : IsTurned K (ofSpace x) := ⟨0, by simp⟩
  -- The complex ends come down, and the real ones rise.
  have own : AtHeight (height (stretch * top - spin * a₀)) (G (ofSpace o + p)) := by
    have e := (moved p tip).1
    --> e : ‖(G (ofSpace o + p)).im‖ = |√(1 + (↑spin / 4096) ^ 2) * ‖p.im‖ - ↑spin / 4096 * ‖K p.re‖|
    have := high ▸ norm_nonneg p.im
    --> this : 0 ≤ strip_height c
    rw [high, abs_of_nonneg (by grw [cap arm.2 (by omega), ← sq_nonneg (_ / _ : ℝ)]; simp)] at e
    --> e : ‖(G (ofSpace o + p)).im‖ = √(1 + (↑spin / 4096) ^ 2) * strip_height c - ↑spin / 4096 * ‖K p.re‖
    apply above <;> rw [e]
    --> ⊢ √(1 + (↑spin / 4096) ^ 2) * strip_height c - ↑spin / 4096 * ‖K p.re‖ ≤ strip_height c
    · grw [← tip.norm_le, high, (sqrt_le_left (y := 1 + spin / 4096) (by positivity)).2
        (by linarith [spin.cast_nonneg (α := ℝ)])]
      --> ⊢ (1 + ↑spin / 4096) * strip_height c - ↑spin / 4096 * strip_height c ≤ strip_height c
      linarith
    --> ⊢ 1048576 * (√(1 + (↑spin / 4096) ^ 2) * strip_height c - ↑spin / 4096 * ‖K p.re‖) ≤ ↑(stretch * top - spin * a₀)
    · grw [cosh, cast_sub_eq_max, ← le_max_left, Nat.cast_mul, Nat.cast_mul, level, arm.1]; /-> ⊢ 1048576 * (↑stretch / 4096 * strip_height c - ↑spin / 4096 * ‖K p.re‖) ≤ ↑stretch * (256 * strip_height c) - ↑spin * (256 * ‖K p.re‖) -/ linarith
  have other {x} {n : ℕ} (le : 256 * ‖K x‖ ≤ n) (hn : n ≤ reach) :
      AtHeight (height (spin * n)) (G (ofSpace o + ofSpace x)) := by
    apply above <;> rw [(moved _ (real x)).1, ComplexPoint.im_ofSpace, norm_zero, mul_zero,
      zero_sub, abs_neg, abs_of_nonneg (by positivity), ComplexPoint.re_ofSpace]
    --> ⊢ ↑spin / 4096 * ‖K x‖ ≤ strip_height c
    exacts [cap le (by omega), by grw [Nat.cast_mul, ← le]; /-> ⊢ 1048576 * (↑spin / 4096 * ‖K x‖) ≤ ↑spin * (256 * ‖K x‖) -/ linarith]
  -- Each gap shrinks a little, and the imaginary parts now point along the circles about the axis.
  have linked {p q} {gap n u v s : ℕ} (hp : IsTurned K p) (hq : IsTurned K q)
      (h : gap / 256 ≤ ‖(ofSpace o + p - (ofSpace o + q)).re‖ ∧ 256 * ‖(p - q).im‖ ≤ n ∧
        256 * ‖K p.re‖ ≤ u ∧ 256 * ‖K q.re‖ ≤ v ∧ HasSine K (s / 256) p.re q.re) :
      Bonded (link gap n u v s) (G (ofSpace o + p)) (G (ofSpace o + q)) := by
    obtain ⟨⟨apart, lean⟩, le, hn, hu, hv, hs⟩ := And.intro ((moved p hp).2 q hq) h
    --> apart : ‖(p - q).re‖ - ↑spin / 4096 * ‖(p - q).im‖ ≤ ‖(G (ofSpace o + p) - G (ofSpace o + q)).re‖
    --> lean : ∀ s ≥ 0, HasSine K s p.re q.re → Leans (√(1 + (↑spin / 4096) ^ 2) * max ‖K p.re‖ ‖K q.re‖ * s) (G (ofSpace o + p)) (G (ofSpace o + q))
    --> le : ↑gap / 256 ≤ ‖(ofSpace o + p - (ofSpace o + q)).re‖;  hn : 256 * ‖(p - q).im‖ ≤ ↑n
    --> hu : 256 * ‖K p.re‖ ≤ ↑u;  hv : 256 * ‖K q.re‖ ≤ ↑v;  hs : HasSine K (↑s / 256) p.re q.re
    refine (lean _ (by positivity) hs).bonded ?_ ?_
    --> ⊢ 256 * (√(1 + (↑spin / 4096) ^ 2) * max ‖K p.re‖ ‖K q.re‖ * (↑s / 256)) ≤ ↑(grid_ceiling (stretch * max u v * s) 1048576)
    · grw [cosh, ← le_grid_ceiling]; push_cast
      --> ⊢ 256 * (↑stretch / 4096 * max ‖K p.re‖ ‖K q.re‖ * (↑s / 256)) ≤ ↑stretch * max ↑u ↑v * ↑s / 1048576
      grw [← hu, ← hv, ← mul_max_of_nonneg _ _ (by simp)]
      --> ⊢ … ≤ ↑stretch * (256 * max ‖K p.re‖ ‖K q.re‖) * ↑s / 1048576
      linarith
    --> ⊢ ↑(gap - grid_ceiling (spin * n) 4096) / 256 ≤ ‖(G (ofSpace o + p) - G (ofSpace o + q)).re‖
    · rw [add_sub_add_left_eq_sub] at le
      --> le : ↑gap / 256 ≤ ‖(p - q).re‖
      grw [cast_sub_eq_max, ← le_grid_ceiling, Nat.cast_mul, ← hn, div_le_iff₀ (by simp)]
      --> ⊢ max (↑gap - ↑spin * (256 * ‖(p - q).im‖) / ↑4096) 0 ≤ ‖(G (ofSpace o + p) - G (ofSpace o + q)).re‖ * 256
      exact max_le (by push_cast; linarith) (by positivity)
  have twice : ‖p.im + p.im‖ = 2 * strip_height c := by simp [← two_smul ℝ, norm_smul, high]
  have long := (div_le_iff₀' (by simp)).2 <| grid_root_le (n := grid_length a ^ 2 + 4 * top ^ 2)
    (x := 256 * ‖(ofSpace o + p - (ofSpace o + -p)).re‖) <| by
      --> ⊢ ↑(grid_length a ^ 2 + 4 * top ^ 2) ≤ (256 * ‖(ofSpace o + p - (ofSpace o + -p)).re‖) ^ 2
      have := (h.length a hA.shell).1
      --> this : 0 < shell_length a
      push_cast
      --> ⊢ ↑(grid_length a) ^ 2 + 4 * ↑top ^ 2 ≤ (256 * ‖(ofSpace o + p - (ofSpace o + -p)).re‖) ^ 2
      grw [mul_pow, hA.norm_re_sq, grid_length, grid_floor_le le_rfl, level]
      --> ⊢ (256 * shell_length a) ^ 2 + 4 * (256 * strip_height c) ^ 2 ≤ 256 ^ 2 * (shell_length a ^ 2 + ‖((ofSpace o + p, ofSpace o + -p).1 - (ofSpace o + p, ofSpace o + -p).2).im‖ ^ 2)
      simp [twice]; /-> ⊢ … ≤ 256 ^ 2 * (shell_length a ^ 2 + (2 * strip_height c) ^ 2) -/ linarith
  -- That gives the four heights and the six links.
  --> long : ↑(grid_root (grid_length a ^ 2 + 4 * top ^ 2)) / 256 ≤ ‖(ofSpace o + p - (ofSpace o + -p)).re‖
  use G, frame
  rw [← add_sub_cancel o B.1, ← add_sub_cancel o B.2, ofSpace_add, ofSpace_add]
  refine ⟨⟨own, ⟨own.1, ?_⟩, other far.1 (by omega), other far.2 (by omega)⟩,
    linked tip tip.neg ⟨long, ?_⟩, linked (real _) (real _) ⟨words_le ?_, ?_⟩,
    linked tip (real _) ⟨g.kets.trans ?_, ?_⟩, linked tip.neg (real _) ⟨g.bras.trans ?_, ?_⟩,
    linked tip (real _) ⟨g.ket_bra.trans ?_, ?_⟩, linked tip.neg (real _) ⟨g.bra_ket.trans ?_, ?_⟩⟩
  --> ⊢ ‖(G (ofSpace o + p, ofSpace o + -p).2).im‖ ≤ strip_height (height (stretch * top - spin * a₀))
  · simpa [(moved _ tip.neg).1, (moved _ tip).1] using own.2
  --> ⊢ 256 * ‖(p - -p).im‖ ≤ ↑(2 * top) ∧ 256 * ‖K p.re‖ ≤ ↑a₁ ∧ 256 * ‖K (-p).re‖ ≤ ↑a₁ ∧ HasSine K (↑0 / 256) p.re (-p).re
  all_goals unfold HasSine at *
  --> sine : |⟪p.re, K (B.1 - o)⟫| ≤ ↑s₀ / 256 * (‖K p.re‖ * ‖K (B.1 - o)‖) ∧ |⟪p.re, K (B.2 - o)⟫| ≤ ↑s₁ / 256 * (‖K p.re‖ * ‖K (B.2 - o)‖) ∧ |⟪B.1 - o, K (B.2 - o)⟫| ≤ ↑s / 256 * (‖K (B.1 - o)‖ * ‖K (B.2 - o)‖)
  --> moved : ∀ (p : ComplexPoint), IsTurned K p → … ∧ ∀ (q : ComplexPoint), IsTurned K q → … ∧ ∀ s ≥ 0, |⟪p.re, K q.re⟫| ≤ s * (‖K p.re‖ * ‖K q.re‖) → …
  --> linked : ∀ {p q : ComplexPoint} {gap n u v s : ℕ}, IsTurned K p → IsTurned K q → … ∧ 256 * ‖(p - q).im‖ ≤ ↑n ∧ 256 * ‖K p.re‖ ≤ ↑u ∧ 256 * ‖K q.re‖ ≤ ↑v ∧ |⟪p.re, K q.re⟫| ≤ ↑s / 256 * (‖K p.re‖ * ‖K q.re‖) → …
  --> ⊢ 256 * ‖(p - -p).im‖ ≤ ↑(2 * top) ∧ 256 * ‖K p.re‖ ≤ ↑a₁ ∧ 256 * ‖K (-p).re‖ ≤ ↑a₁ ∧ |⟪p.re, K (-p).re⟫| ≤ ↑0 / 256 * (‖K p.re‖ * ‖K (-p).re‖)
  all_goals simp [-map_sub, -add_sub_add_left_eq_sub, far, sine, arm.2, level, high, twice, hB.2,
    hK.inner_self, mul_left_comm (2 : ℝ)]

end Jellium.Sharp.Grid.Continuation

end

end Jellium.Upper.Sharp.Quadrature.Burden

section Jellium.Upper.Sharp.Quadrature.Pose

/-!
# The geometry of a box

In coordinates that follow the complex dipole, all that a frame needs is a polynomial in the heights
and the radii of two rings, and in the cosine of their azimuth. The checker uses intervals for
these.

The real dipole has its middle at the origin, and the complex one at `ζ` on the polar axis. The real
part of its first end lies `z` above that middle, and `s` from the axis. For the real dipole these
numbers are `w` and `t`. The relative azimuth has the cosine `x` and the sine `y`. The `kind` says
whether the distance (0), the tilt (2) or the azimuth (3) is complex.

## Main statement

* `Continuation.burdens_le_posed`: the checker's `grid_posed` bounds the burden.
-/

open Real Numerics Jellium.Math Jellium.Kick Jellium.Growth Jellium.Dipoles
open scoped Shortcuts RealInnerProductSpace

namespace Jellium.Sharp.Grid

/-- The square of a gap interpolates between its values at the azimuths `0` and `π`. -/
theorem across_le {near far n : ℕ} {x y c : ℝ} (hx : 0 ≤ x * y) (hn : near ≤ (x - y) ^ 2)
    (hf : far ≤ (x + y) ^ 2) (hc : -1 ≤ c) (le : n ≤ 1048576 * (1 - c)) :
    ↑(near + (far - near) * n / 2097152) ≤ x ^ 2 + y ^ 2 - 2 * x * y * c := by
  obtain ⟨_, _⟩ : 0 ≤ 1 + c ∧ 0 ≤ 1 - c := by constructor <;> linarith [n.cast_nonneg (α := ℝ)]
  have swing : ↑(far - near) ≤ (x + y) ^ 2 - near := by
    cases le_total far near <;> simp [*]; /-> h✝ : far ≤ near  ⊢ ↑near ≤ (x + y) ^ 2 -/ linarith
  grw [Nat.cast_add, Nat.cast_div_le, Nat.cast_mul, le, swing]
  --> ⊢ ↑near + ((x + y) ^ 2 - ↑near) * (1048576 * (1 - c)) / ↑2097152 ≤ x ^ 2 + y ^ 2 - 2 * x * y * c
  push_cast
  --> ⊢ ↑near + ((x + y) ^ 2 - ↑near) * (1048576 * (1 - c)) / 2097152 ≤ x ^ 2 + y ^ 2 - 2 * x * y * c
  linear_combination (1 + c) / 2 * hn

/-- The coordinates `V` keep the polar axis. In them, the complex tip `p` and the real tip `m` have
these places in 256ths, each from the middle of its dipole. -/
structure IsPose (V : Space ≃ₗᵢ[ℝ] Space) (kind : ℕ) (p : ComplexPoint) (m : Space)
    (z s w t x y : ℝ) : Prop where
  up : V Dir.up = !₂[0, 0, 1]
  tip : V p.re = (256⁻¹ : ℝ) • !₂[s, 0, z]
  other : V m = (256⁻¹ : ℝ) • !₂[t * x, t * y, w]
  unit : y ^ 2 = 1 - x ^ 2
  /-- The imaginary part points along the meridian for a complex tilt, and otherwise along the
  ring. -/
  along : ∃ η, V p.im = (tanh η / 256) • if kind = 2 then !₂[z, 0, -s] else !₂[0, -s, 0]

/-- The pose of two dipoles with the lengths `d` and `e`, if we reverse both `σ` times. -/
theorem OnRing.exists_pose {kind : ℕ} {h c s φ : ℝ} {p : ComplexPoint}
    (hp : OnRing kind h c s φ p) (σ : ℕ) (d e θ : ℝ) :
    ∃ V, IsPose V kind (((-1) ^ σ * (d / 2)) • p) (((-1) ^ σ * (e / 2)) • polarDir θ 0)
      (128 * d * ((-1) ^ σ * (stretch kind 2 h 1 * c)))
      (128 * d * stretch kind 3 h (stretch kind 2 h 1 * s))
      (128 * e * ((-1) ^ σ * cos θ)) (128 * e * sin θ) (cos φ) (sin φ) := by
  obtain ⟨⟨V, up, mirror⟩, re, η, along⟩ := And.intro (exists_mirror (φ + σ * π)) hp.parts
  --> V : Space ≃ₗᵢ[ℝ] Space;  up : V ↑Dir.up = ↑Dir.up
  --> mirror : ∀ (s φ_1 c : ℝ), V !₂[s * cos φ_1, s * sin φ_1, c] = !₂[s * cos (φ + ↑σ * π - φ_1), s * sin (φ + ↑σ * π - φ_1), c]
  --> re : p.re = !₂[stretch kind 3 h (stretch kind 2 h 1 * s) * cos φ, stretch kind 3 h (stretch kind 2 h 1 * s) * sin φ, stretch kind 2 h 1 * c]
  --> η : ℝ
  --> along : p.im = tanh η • if kind = 2 then !₂[stretch kind 2 h 1 * c * cos φ, stretch kind 2 h 1 * c * sin φ, -stretch kind 3 h (stretch kind 2 h 1 * s)] else !₂[stretch kind 3 h (stretch kind 2 h 1 * s) * cos (φ + π / 2), stretch kind 3 h (stretch kind 2 h 1 * s) * sin (φ + π / 2), 0]
  refine ⟨V, up.trans (by ext i; fin_cases i <;> simp [Dir.up]), ?_, ?_, sin_sq φ,
      if kind = 2 then (-1) ^ σ * η else η, ?_⟩ <;>
    simp only [re_smul_point, im_smul_point, re, along, map_smul, apply_ite V, polarDir, mirror] <;>
    (try split) <;> obtain sign | sign := neg_one_pow_eq_or ℝ σ <;>
    simp [← WithLp.toLp_smul, ← WithLp.toLp_neg, cos_add, sin_add, cos_sub, sin_sub, cos_nat_mul_pi,
      sign] <;> ring_nf <;> simp

/-- The checker's sine, from a bound on an area and the distances from the axis. -/
theorem IsRotationGenerator.hasSine {K : Space →ₗ[ℝ] Space} (h : IsRotationGenerator K)
    {x y : Space} {area u v : ℕ} (hu : u ≤ 256 * ‖K x‖) (hv : v ≤ 256 * ‖K y‖)
    (le : |65536 * ⟪x, K y⟫| ≤ area) : HasSine K (grid_ratio area (u * v) / 256) x y :=
  le_grid_ratio (z := 65536⁻¹) (h.abs_inner_le x y) (by grw [← le]; /-> ⊢ |⟪x, K y⟫| ≤ |65536 * ⟪x, K y⟫| * 65536⁻¹ -/ simp [field])
    (by grw [Nat.cast_mul, hu, hv]; linarith) (by simp)

/-- **The burden of a box**, for each of the three complex motions. -/
theorem Continuation.burdens_le_posed {Γ : Dipole → Dipole → ℂ} (C : Continuation Γ)
    (H : CaseChecks) (h : HasCharges) {V : Space ≃ₗᵢ[ℝ] Space}
    {p : ComplexPoint} {m : Space} {ζ : ℂ}
    {α β z s w t x y : ℝ} {a b c kind a₀ a₁ down back r₀ r₁ z₀ z₁ s₀ s₁ w₀ w₁ t₀ t₁ x₀ x₁ y₁ : ℕ}
    (pos : 0 ≤ α ∧ 0 ≤ β) (hA : IsRod a c (ζ • ofSpace Dir.up + p, ζ • ofSpace Dir.up - p))
    (hB : InShell b (m, -m)) (pose : IsPose V kind p m z s ((-1) ^ down * w) t ((-1) ^ back * x) y)
    (motion : if kind = 0 then p.im = 0 else ζ.im = 0 ∧ ‖p.im‖ = strip_height c)
    (long : kind = 2 → Between a₀ a₁ (256 * ‖p.re‖)) (hr : Between r₀ r₁ (256 * ζ.re))
    (hz : Between z₀ z₁ z) (hs : Between s₀ s₁ s) (hw : Between w₀ w₁ w)
    (ht : Between t₀ t₁ t) (hx : Between x₀ x₁ (1048576 * x)) (hy : 1048576 * |y| ≤ y₁) :
    C.burdens α β a b (m, -m) (ζ • ofSpace Dir.up + p, ζ • ofSpace Dir.up - p) ≤
      grid_posed c a b α β kind a₀ a₁ down back r₀ r₁ z₀ z₁ s₀ s₁ w₀ w₁ t₀ t₁ x₀ x₁ y₁ := by
  obtain ⟨up, tip, other, unit, η, along⟩ := pose
  --> up : V ↑Dir.up = !₂[0, 0, 1];  tip : V p.re = 256⁻¹ • !₂[s, 0, z]
  --> other : V m = 256⁻¹ • !₂[t * ((-1) ^ back * x), t * y, (-1) ^ down * w]
  --> unit : y ^ 2 = 1 - ((-1) ^ back * x) ^ 2;  η : ℝ
  --> along : V p.im = (tanh η / 256) • if kind = 2 then !₂[z, 0, -s] else !₂[0, -s, 0]
  have sign (n) : ((-1 : ℝ) ^ n) ^ 2 = 1 := by simp [pow_right_comm _ n]
  have parity (u v) : (-1 : ℝ) ^ ((u + v) % 2) = (-1) ^ u * (-1) ^ v := by
    rw [← neg_one_pow_eq_pow_mod_two, pow_add]
  have square (v : Space) : ‖v‖ ^ 2 = V v 0 ^ 2 + V v 1 ^ 2 + V v 2 ^ 2 := by
    rw [← V.norm_map, EuclideanSpace.real_norm_sq_eq, Fin.sum_univ_three]
  have zero := Between.self 0
  --> zero : Between 0 0 ↑0
  rw [mul_pow, sign, one_mul] at unit
  --> unit : y ^ 2 = 1 - x ^ 2
  unfold grid_posed
  extract_lets +onlyGivenNames near gap
  -- The gaps between the four pairs of ends.
  --> near : ℕ;  gap : ℕ → ℕ → ℕ  ⊢ (long)
  let between (u v : ℕ) := ζ.re • Dir.up.1 + (-1 : ℝ) ^ u • p.re - (-1 : ℝ) ^ v • m
  have key (u v) (lt : u < 2 := by decide) : gap u v / 256 ≤ ‖between u v‖ := by
    have cos := abs_le.1 (show |(-1) ^ ((u + v + back) % 2) * x| ≤ 1 by
      simpa [unit] using sq_nonneg y)
    --> cos : -1 ≤ (-1) ^ ((u + v + back) % 2) * x ∧ (-1) ^ ((u + v + back) % 2) * x ≤ 1
    refine (div_le_iff₀' (by simp)).2 (grid_root_le ?_)
    --> ⊢ ↑(near + ((s₀ + t₀) ^ 2 - near) * grid_apart 0 ((u + v + back) % 2) 1048576 1048576 0 0 x₀ x₁ / 2097152 + grid_apart u ((v + down) % 2) r₀ r₁ z₀ z₁ w₀ w₁ ^ 2) ≤ (256 * ‖between u v‖) ^ 2
    grw [Nat.cast_add, across_le (mul_nonneg hs.nonneg ht.nonneg) ?_ ?_ cos.1 ?_, Nat.cast_pow,
      (hr.apart hz hw u _).1, sq_abs, mul_pow, square]
    --> ⊢ s ^ 2 + t ^ 2 - 2 * s * t * ((-1) ^ ((u + v + back) % 2) * x) + (256 * ζ.re + (-1) ^ u * z - (-1) ^ ((v + down) % 2) * w) ^ 2 ≤ 256 ^ 2 * ((V (between u v)).ofLp 0 ^ 2 + (V (between u v)).ofLp 1 ^ 2 + (V (between u v)).ofLp 2 ^ 2)
    · simp [between, up, tip, other, parity, pow_add (-1 : ℝ)]
      --> ⊢ s ^ 2 + t ^ 2 - 2 * s * t * ((-1) ^ u * (-1) ^ v * (-1) ^ back * x) + (256 * ζ.re + (-1) ^ u * z - (-1) ^ v * (-1) ^ down * w) ^ 2 ≤ 256 ^ 2 * (((-1) ^ u * (256⁻¹ * s) - (-1) ^ v * (256⁻¹ * (t * ((-1) ^ back * x)))) ^ 2 + ((-1) ^ v * (256⁻¹ * (t * y))) ^ 2 + (ζ.re + (-1) ^ u * (256⁻¹ * z) - (-1) ^ v * (256⁻¹ * ((-1) ^ down * w))) ^ 2)
      have := And.intro (sign u) (And.intro (sign v) (sign back))
      --> this : ((-1) ^ u) ^ 2 = 1 ∧ ((-1) ^ v) ^ 2 = 1 ∧ ((-1) ^ back) ^ 2 = 1
      refine le_of_eq ?_
      --> ⊢ s ^ 2 + t ^ 2 - 2 * s * t * ((-1) ^ u * (-1) ^ v * (-1) ^ back * x) + (256 * ζ.re + (-1) ^ u * z - (-1) ^ v * (-1) ^ down * w) ^ 2 = 256 ^ 2 * (((-1) ^ u * (256⁻¹ * s) - (-1) ^ v * (256⁻¹ * (t * ((-1) ^ back * x)))) ^ 2 + ((-1) ^ v * (256⁻¹ * (t * y))) ^ 2 + (ζ.re + (-1) ^ u * (256⁻¹ * z) - (-1) ^ v * (256⁻¹ * ((-1) ^ down * w))) ^ 2)
      clear * - this unit
      grobner
    --> ⊢ ↑near ≤ (s - t) ^ 2
    · grw [Nat.cast_pow, (zero.apart hs ht 0 0).1]; /-> ⊢ |↑0 + (-1) ^ 0 * s - (-1) ^ 0 * t| ^ 2 ≤ (s - t) ^ 2 -/ simp
    --> ⊢ ↑((s₀ + t₀) ^ 2) ≤ (s + t) ^ 2
    · push_cast; grw [hs.1, ht.1]; have := hs.nonneg; /-> this : 0 ≤ s  ⊢ 0 ≤ s + ↑t₀ -/ positivity
    --> ⊢ ↑(grid_apart 0 ((u + v + back) % 2) 1048576 1048576 0 0 x₀ x₁) ≤ 1048576 * (1 - (-1) ^ ((u + v + back) % 2) * x)
    · grw [((Between.self _).apart zero hx 0 _).1, abs_le]; push_cast; /-> ⊢ -(1048576 * …) ≤ 1048576 + (-1) ^ 0 * 0 - (-1) ^ ((u + v + back) % 2) * (1048576 * x) ∧ 1048576 + (-1) ^ 0 * 0 - (-1) ^ ((u + v + back) % 2) * (1048576 * x) ≤ 1048576 * (1 - (-1) ^ ((u + v + back) % 2) * x) -/ constructor <;> linarith
  have gaps : Apart (ζ • ofSpace Dir.up + p, ζ • ofSpace Dir.up - p) (m, -m) (gap 0 0 / 256)
      (gap 1 1 / 256) (gap 0 1 / 256) (gap 1 0 / 256) := by
    refine ⟨?_, ?_, ?_, ?_⟩ <;> exact (key _ _).trans (by simp [between, sub_eq_add_neg])
  have ends (real : ζ.im = 0) : (ζ • ofSpace Dir.up + p, ζ • ofSpace Dir.up - p) =
      (ofSpace (ζ.re • Dir.up) + p, ofSpace (ζ.re • Dir.up) + -p) := by
    rw [sub_eq_add_neg,
      ComplexPoint.ext (p := ζ • _) (q := ofSpace (ζ.re • Dir.up)) (by simp) (by simp [real])]
  dsimp only
  split_ifs at motion along ⊢ with slid tilted tilted
  --> slid : kind = 0;  motion : p.im = 0;  tilted : kind = 2
  --> along : V p.im = (tanh η / 256) • !₂[z, 0, -s]  ⊢ (long)
  · omega
  --> slid : kind = 0;  motion : p.im = 0;  tilted : ¬kind = 2
  --> along : V p.im = (tanh η / 256) • !₂[0, -s, 0]  ⊢ (long)
  · -- For a complex distance, we need the components along the polar axis.
    have rise {v : Space} {x : ℝ} {n : ℕ} (le : |x| ≤ n) (e : 256 * V v 2 = x) :
        256 * |v 2| ≤ n := by
      have := V.inner_map_map v Dir.up
      --> this : ⟪V v, V ↑Dir.up⟫ = ⟪v, ↑Dir.up⟫
      rw [up] at this
      --> this : ⟪V v, !₂[0, 0, 1]⟫ = ⟪v, ↑Dir.up⟫
      simp [inner_space, Dir.up] at this
      --> this : (V v).ofLp 2 = v.ofLp 2
      simpa [← e, this] using le
    refine C.burdens_le_slid H h pos hA hB gaps (t := ζ.im) (by simp [motion])
        (rise (x := 2 * z) (by simp [abs_of_nonneg hz.nonneg, hz.2]) ?_)
        (rise (x := 2 * (-1) ^ down * w) (by simp [abs_of_nonneg hw.nonneg, hw.2]) ?_)
        (rise (hr.apart hz hw _ _).2 ?_) (rise (hr.apart hz hw _ _).2 ?_)
        (rise (hr.apart hz hw _ _).2 ?_) (rise (hr.apart hz hw _ _).2 ?_) <;>
      simp [↓parity, up, tip, other] <;> ring
  --> slid : ¬kind = 0;  motion : ζ.im = 0 ∧ ‖p.im‖ = strip_height c;  tilted : kind = 2
  --> along : V p.im = (tanh η / 256) • !₂[z, 0, -s]  ⊢ (long)
  · -- A complex tilt turns the meridian plane.
    obtain ⟨K, swirl, inner, norm⟩ := exists_swirl V (i := 2) (j := 0) (by decide)
    --> K : Space →ₗ[ℝ] Space;  swirl : IsRotationGenerator K
    --> inner : ∀ (x y : Space), ⟪x, K y⟫ = (V y).ofLp 2 * (V x).ofLp 0 - (V y).ofLp 0 * (V x).ofLp 2
    --> norm : ∀ (x : Space), ‖K x‖ ^ 2 = (V x).ofLp 2 ^ 2 + (V x).ofLp 0 ^ 2  ⊢ (long)
    have flat := (ht.mul hx).div 1048576
    --> flat : Between (t₀ * x₀ / 1048576) (grid_ceiling (t₁ * x₁) 1048576) (t * (1048576 * x) / ↑1048576)
    --> ⊢ (long)
    have arm := long tilted
    --> arm : Between a₀ a₁ (256 * ‖p.re‖)  ⊢ (long)
    rw [(sq_eq_sq₀ (norm_nonneg p.re) (norm_nonneg (K p.re))).1
      (by rw [norm, square, tip]; simp [add_comm])] at arm
    --> arm : Between a₀ a₁ (256 * ‖K p.re‖)  ⊢ (long)
    have far (v : ℕ) := flat.hypot (z := 256 * ‖K ((-1 : ℝ) ^ v • m - ζ.re • Dir.up)‖)
      (hr.apart zero hw 0 ((v + down) % 2)) <| by
        --> v : ℕ
        --> ⊢ (256 * ‖K ((-1) ^ v • m - ζ.re • ↑Dir.up)‖) ^ 2 = (t * (1048576 * x) / ↑1048576) ^ 2 + |256 * ζ.re + (-1) ^ 0 * ↑0 - (-1) ^ ((v + down) % 2) * w| ^ 2
        rw [mul_pow, norm]; simp [up, other, parity, mul_pow, sign]; /-> ⊢ 256 ^ 2 * (((-1) ^ v * (256⁻¹ * ((-1) ^ down * w)) - ζ.re) ^ 2 + (256 ^ 2)⁻¹ * (t ^ 2 * x ^ 2)) = (t * (1048576 * x) / 1048576) ^ 2 + (256 * ζ.re - (-1) ^ v * (-1) ^ down * w) ^ 2 -/ ring
    --> far : ∀ (v : ℕ), Between (grid_root ((t₀ * x₀ / 1048576) ^ 2 + grid_apart 0 ((v + down) % 2) r₀ r₁ 0 0 w₀ w₁ ^ 2)) (grid_upper_root (grid_ceiling (t₁ * x₁) 1048576 ^ 2 + grid_apart 0 ((v + down) % 2) r₁ r₀ 0 0 w₁ w₀ ^ 2)) (256 * ‖K ((-1) ^ v • m - ζ.re • ↑Dir.up)‖)
    --> ⊢ (long)
    have sine (v) := swirl.hasSine arm.1 (far v).1 <| ((hr.mul hs).apart (flat.mul hz) (hw.mul hs)
      ((v + back) % 2) ((v + down) % 2)).2.trans_eq' <| by
        --> v : ℕ
        --> ⊢ |256 * ζ.re * s + (-1) ^ ((v + back) % 2) * (t * (1048576 * x) / ↑1048576 * z) - (-1) ^ ((v + down) % 2) * (w * s)| = |65536 * ⟪p.re, K ((-1) ^ v • m - ζ.re • ↑Dir.up)⟫|
        rw [inner, ← abs_neg]; congr 1; simp [up, tip, other, parity]; /-> ⊢ (-1) ^ v * (-1) ^ down * (w * s) - (256 * ζ.re * s + (-1) ^ v * (-1) ^ back * (t * (1048576 * x) / 1048576 * z)) = 65536 * (((-1) ^ v * (256⁻¹ * ((-1) ^ down * w)) - ζ.re) * (256⁻¹ * s) - (-1) ^ v * (256⁻¹ * (t * ((-1) ^ back * x))) * (256⁻¹ * z)) -/ ring
    --> sine : ∀ (v : ℕ), HasSine K (↑(grid_ratio (grid_apart ((v + back) % 2) ((v + down) % 2) (r₁ * s₁) (r₀ * s₀) (grid_ceiling (t₁ * x₁) 1048576 * z₁) (t₀ * x₀ / 1048576 * z₀) (w₁ * s₁) (w₀ * s₀)) (a₀ * grid_root ((t₀ * x₀ / 1048576) ^ 2 + grid_apart 0 ((v + down) % 2) r₀ r₁ 0 0 w₀ w₁ ^ 2))) / 256) p.re ((-1) ^ v • m - ζ.re • ↑Dir.up)
    --> ⊢ (long)
    have own := swirl.hasSine (far 0).1 (far 1).1 <|
      (((Between.self 2).mul hr).mul flat).2.trans_eq' <| by
        --> ⊢ ↑2 * (256 * ζ.re) * (t * (1048576 * x) / ↑1048576) = |65536 * ⟪(-1) ^ 0 • m - ζ.re • ↑Dir.up, K ((-1) ^ 1 • m - ζ.re • ↑Dir.up)⟫|
        rw [← abs_of_nonneg (((Between.self 2).mul hr).mul flat).nonneg, ← sq_eq_sq_iff_abs_eq_abs,
          inner]
        --> ⊢ (↑2 * (256 * ζ.re) * (t * (1048576 * x) / ↑1048576)) ^ 2 = (65536 * ((V ((-1) ^ 1 • m - ζ.re • ↑Dir.up)).ofLp 2 * (V ((-1) ^ 0 • m - ζ.re • ↑Dir.up)).ofLp 0 - (V ((-1) ^ 1 • m - ζ.re • ↑Dir.up)).ofLp 0 * (V ((-1) ^ 0 • m - ζ.re • ↑Dir.up)).ofLp 2)) ^ 2
        obtain e | e := neg_one_pow_eq_or ℝ back <;> simp [up, other, e] <;> ring
    --> own : HasSine K (↑(grid_ratio (2 * r₁ * grid_ceiling (t₁ * x₁) 1048576) (grid_root ((t₀ * x₀ / 1048576) ^ 2 + grid_apart 0 ((0 + down) % 2) r₀ r₁ 0 0 w₀ w₁ ^ 2) * grid_root ((t₀ * x₀ / 1048576) ^ 2 + grid_apart 0 ((1 + down) % 2) r₀ r₁ 0 0 w₀ w₁ ^ 2))) / 256) ((-1) ^ 0 • m - ζ.re • ↑Dir.up) ((-1) ^ 1 • m - ζ.re • ↑Dir.up)
    --> ⊢ (long)
    have all := And.intro (And.intro (far 0).2 (far 1).2)
      (And.intro (sine 0) (And.intro (sine 1) own))
    simp only [pow_zero, pow_one, neg_smul, one_smul] at all
    refine C.burdens_le_spun H h pos hA hB gaps swirl (ends motion.1) (η := η)
      (ext_inner_left ℝ fun v => ?_) motion.2 arm all.1 all.2
    --> v : Space  ⊢ ⟪v, p.im⟫ = ⟪v, tanh η • K p.re⟫
    rw [inner_smul_right, inner, ← V.inner_map_map, along, tip]
    --> ⊢ ⟪V v, (tanh η / 256) • !₂[z, 0, -s]⟫ = tanh η * ((256⁻¹ • !₂[s, 0, z]).ofLp 2 * (V v).ofLp 0 - (256⁻¹ • !₂[s, 0, z]).ofLp 0 * (V v).ofLp 2)
    simp [inner_space]
    --> ⊢ (V v).ofLp 0 * (tanh η / 256 * z) + -((V v).ofLp 2 * (tanh η / 256 * s)) = tanh η * (256⁻¹ * z * (V v).ofLp 0 - 256⁻¹ * s * (V v).ofLp 2)
    ring
  -- A complex azimuth turns about the polar axis.
  --> slid : ¬kind = 0;  motion : ζ.im = 0 ∧ ‖p.im‖ = strip_height c;  tilted : ¬kind = 2
  --> along : V p.im = (tanh η / 256) • !₂[0, -s, 0]
  --> ⊢ … ≤ grid_spun c a b α β (gap 0 0) (gap 1 1) (gap 0 1) (gap 1 0) s₀ s₁ t₁ t₁ (grid_ceiling y₁ 4096) (grid_ceiling y₁ 4096) 0
  obtain ⟨K, swirl, inner, norm⟩ := exists_swirl V (i := 1) (j := 0) (by decide)
  --> K : Space →ₗ[ℝ] Space;  swirl : IsRotationGenerator K
  --> inner : ∀ (x y : Space), ⟪x, K y⟫ = (V y).ofLp 1 * (V x).ofLp 0 - (V y).ofLp 0 * (V x).ofLp 1
  --> norm : ∀ (x : Space), ‖K x‖ ^ 2 = (V x).ofLp 1 ^ 2 + (V x).ofLp 0 ^ 2
  have fixed : K Dir.up = 0 := by simpa [up] using norm Dir.up
  obtain ⟨arm, far⟩ : 256 * ‖K p.re‖ = s ∧ 256 * ‖K m‖ = t := by
    rw [← sq_eq_sq₀ (by positivity) hs.nonneg, ← sq_eq_sq₀ (by positivity) ht.nonneg]
    --> ⊢ (256 * ‖K p.re‖) ^ 2 = s ^ 2 ∧ (256 * ‖K m‖) ^ 2 = t ^ 2
    simp [mul_pow, norm, tip, other, sign, unit]
    --> ⊢ 256 ^ 2 * ((256 ^ 2)⁻¹ * (t ^ 2 * (1 - x ^ 2)) + (256 ^ 2)⁻¹ * (t ^ 2 * x ^ 2)) = t ^ 2
    ring
  have sine : |⟪p.re, K m⟫| ≤ grid_ceiling y₁ 4096 / 256 * (‖K p.re‖ * ‖K m‖) := by
    grw [← le_grid_ceiling, ← hy, inner, tip, other, ← arm, ← far]; simp; /-> ⊢ 256⁻¹ * (256 * ‖K m‖ * |y|) * ‖K p.re‖ ≤ 1048576 * |y| / 4096 / 256 * (‖K p.re‖ * ‖K m‖) -/ linarith
  refine C.burdens_le_spun H h pos hA hB gaps swirl (ends motion.1) (η := η)
    (ext_inner_left ℝ fun v => ?_) motion.2 (arm ▸ hs) (by simp [fixed, far, ht.2]) ?_
  --> v : Space  ⊢ ⟪v, p.im⟫ = ⟪v, tanh η • K p.re⟫
  · rw [inner_smul_right, inner, ← V.inner_map_map, along, tip]; simp [inner_space]; /-> ⊢ (V v).ofLp 1 * (tanh η / 256 * s) = tanh η * (256⁻¹ * s * (V v).ofLp 1) -/ ring
  --> ⊢ HasSine K (↑(grid_ceiling y₁ 4096) / 256) p.re ((m, -m).1 - ζ.re • ↑Dir.up) ∧ HasSine K (↑(grid_ceiling y₁ 4096) / 256) p.re ((m, -m).2 - ζ.re • ↑Dir.up) ∧ HasSine K (↑0 / 256) ((m, -m).1 - ζ.re • ↑Dir.up) ((m, -m).2 - ζ.re • ↑Dir.up)
  · simp [HasSine, fixed, sine, inner_sub_left, inner_smul_left, swirl.inner_self, inner Dir.up, up]

end Jellium.Sharp.Grid

end Jellium.Upper.Sharp.Quadrature.Pose

section Jellium.Upper.Sharp.Quadrature.Box

/-!
# The mean burden, by adaptive boxes

A distance and three rings fix the four gaps. The checker bounds them on a box of such cells, and
halves the box if it matters. We give each cell the best bound of all the boxes that contain it, so
the proof needn't know where the checker stops.

A *cell* has the distances from `l / 256` to `(l + 1) / 256`, ring `i` of the complex dipole, ring
`j` of the real one, and zone `k` of their relative azimuth. These rings lie in the hemispheres `σ`
and `τ`. The flag `down` says that those differ, and `back` or `υ` that the azimuth is obtuse. The
kinds of rings are those of `Fan.lean`.

## Main statements

* `Spot.IsProper.ring_le`: the best bounds of the cells give the mean burden on a ring.
* `Spot.IsProper.sum_mean_le`: the checker bounds their sum.
-/

open MeasureTheory Finset Real Numerics Jellium.Math Jellium.Kick Jellium.Growth Jellium.Dipoles
open scoped Shortcuts

noncomputable section

namespace Jellium.Sharp.Grid

variable {x y h c s θ φ α β : ℝ} {z : ℂ} {l i j k σ τ υ down : ℕ}

/-- The checker cuts a range into nearly equal parts. -/
theorem sum_Ico_parts {n : ℕ} (pos : 0 < n) (le : i ≤ j) (F : ℕ → ℝ) :
    ∑ x ∈ Ico i j, F x =
      ∑ k ∈ range n, ∑ x ∈ Ico (i + (j - i) * k / n) (i + (j - i) * (k + 1) / n), F x := by
  rw [sum_range_induction _ (fun k => ∑ x ∈ Ico i (i + (j - i) * k / n), F x) (by simp) n fun k _ =>
    (sum_Ico_consecutive _ (by simp) (by gcongr; omega)).symm]
  --> ⊢ ∑ x ∈ Ico i j, F x = ∑ x ∈ Ico i (i + (j - i) * n / n), F x
  simp [pos, le]

/-- The setting of one mean burden. The complex dipole has the height `lift` and the fan `f`, with
rings of this `kind`. The real one has the fan `g`, with rings of the kind `other`. If `tie` is 1,
then the complex dipole pays for the azimuths when both need equally many. The last two fields are
the prices of the burden. -/
structure Spot where
  (lift f kind g other tie : ℕ)
  (square product : ℝ)

/-- Ranges of the distance, of the two tilts and of the azimuth. -/
structure Box where
  (r₀ r₁ i₀ i₁ j₀ j₁ k₀ k₁ : ℕ)

namespace Spot

variable (S : Spot) (b : Box)

/-- The shell of the complex dipole. -/
abbrev first : ℕ := grid_fan_shell S.f

/-- The shell of the real dipole. -/
abbrev second : ℕ := grid_fan_shell S.g

/-- What a ring does to the price of a power. -/
abbrev factor : ℕ → ℕ → ℝ := grid_ring_factor S.lift S.f S.kind

/-- The spot makes sense. -/
structure IsProper : Prop where
  f_lt : S.f < grid_fans
  g_lt : S.g < grid_fans
  lift_lt : S.lift < strip_heights
  kinds : S.kind < 4 ∧ S.other < 2 ∧ (S.kind = 3 → S.other = 1)
  square : 0 ≤ S.square
  product : 0 ≤ S.product

/-- The height comes either from the distance `z`, or from an axis with the imaginary part `h`. -/
def Lifts (z : ℂ) (h : ℝ) : Prop :=
  if S.kind = 0 then h = 0 ∧ |z.im| ≤ strip_height S.lift
  else z.im = 0 ∧ shell_length S.first / 2 * h = strip_height S.lift

/-- The ranges of the box stay among the rings. -/
def Fits : Prop := b.i₁ ≤ grid_rings S.f S.kind ∧ b.j₁ ≤ grid_rings S.g S.other ∧ b.k₁ ≤ grid_cells

/-- The box `b` stays among the rings, and contains the cell `(l, i, j, k)`. -/
structure Holds (l i j k : ℕ) : Prop where
  fits : S.Fits b
  distance : l ∈ Ico b.r₀ b.r₁
  ring : i ∈ Ico b.i₀ b.i₁
  other : j ∈ Ico b.j₀ b.j₁
  azimuth : k ∈ Ico b.k₀ b.k₁

/-- The checker's bound on a box, at any two prices. -/
abbrev bound (down back : ℕ) (α β : ℝ) : ℝ :=
  grid_box S.lift S.f S.kind S.g S.other down back α β b.r₀ b.r₁ b.i₀ b.i₁ b.j₀ b.j₁ b.k₀ b.k₁

/-- The bound on a box is linear in the two prices. -/
theorem exists_bound_eq (down back : ℕ) :
    ∃ x ≥ 0, ∃ y ≥ 0, ∀ α β, S.bound b down back α β = α * x + β * y := by
  simp only [bound, grid_box, grid_posed]
  split_ifs <;> refine ⟨_, add_nonneg (mul_self_nonneg _) (mul_self_nonneg _), _,
      mul_nonneg ?_ (abs_nonneg _), fun _ _ => rfl⟩ <;>
    unfold grid_contact grid_term <;> positivity

/-- The best bound for a cell, at the prices of its ring. -/
def best (down back l i j k : ℕ) : ℝ :=
  ⨅ b : {b // S.Holds b l i j k},
    S.bound b down back (S.square * S.factor 2 i) (S.product * S.factor 1 i)

/-- The mean of `best` over the azimuth and both edges, for the rings `i` and `j` in the hemispheres
`σ` and `τ`. -/
def size (l τ j σ i : ℕ) : ℝ := overRings S.f 2 (S.best ((σ + τ) % 2) · l i j) / 2

/-- The azimuths of two rings are charged only to the one that needs fewer. -/
def charged (i j : ℕ) (x : ℝ) : ℝ :=
  if S.kind = 3 ∧ grid_fan_turns S.g j + S.tie ≤ grid_fan_turns S.f i then 0 else x

/-- The mean over all rings, at the distance `l / 256`. -/
def mean (l : ℕ) : ℝ :=
  overRings S.g S.other fun τ j => overRings S.f S.kind fun σ i => S.charged i j (S.size l τ j σ i)

/-- The weighted sum over the cells of a box. -/
def total (down back : ℕ) : ℝ :=
  ∑ l ∈ Ico b.r₀ b.r₁, ∑ j ∈ Ico b.j₀ b.j₁, ∑ i ∈ Ico b.i₀ b.i₁, ∑ k ∈ Ico b.k₀ b.k₁,
    grid_ring_mass S.g S.other j *
      (grid_ring_mass S.f S.kind i * S.charged i j (S.best down back l i j k))

namespace IsProper

variable {S b} (hS : S.IsProper) (H : HasFans)
include hS H

theorem prices_nonneg (hi : i < grid_rings S.f S.kind) :
    0 ≤ S.square * S.factor 2 i ∧ 0 ≤ S.product * S.factor 1 i :=
  have h := (H.mass_nonneg hS.f_lt hi).2
  ⟨mul_nonneg hS.square (h _ 2), mul_nonneg hS.product (h _ 1)⟩

theorem bound_nonneg (hi : i < grid_rings S.f S.kind) :
    0 ≤ S.bound b down υ (S.square * S.factor 2 i) (S.product * S.factor 1 i) := by
  obtain ⟨⟨hα, hβ⟩, x, hx, y, hy, e⟩ :=
    And.intro (hS.prices_nonneg H hi) (S.exists_bound_eq b down υ)
  --> hα : 0 ≤ S.square * S.factor 2 i;  hβ : 0 ≤ S.product * S.factor 1 i;  x : ℝ;  hx : x ≥ 0;  y : ℝ
  --> hy : y ≥ 0;  e : ∀ (α β : ℝ), S.bound b down υ α β = α * x + β * y
  exact e _ _ ▸ add_nonneg (mul_nonneg hα hx) (mul_nonneg hβ hy)

theorem mean_nonneg : 0 ≤ S.mean l :=
  H.overRings_nonneg hS.g_lt fun _ _ _ => H.overRings_nonneg hS.f_lt fun _ _ hi =>
    ite_nonneg le_rfl <|
      div_nonneg (H.overRings_nonneg hS.f_lt fun _ _ _ => iInf_nonneg fun _ => hS.bound_nonneg H hi)
        zero_le_two

theorem charged_le (m : S.Holds b l i j k) :
    S.charged i j (S.best down υ l i j k) ≤
      S.bound b down υ (S.square * S.factor 2 i) (S.product * S.factor 1 i) := by
  have pos (b) := hS.bound_nonneg (b := b) (down := down) (υ := υ) H
    ((mem_Ico.1 m.ring).2.trans_le m.fits.1)
  --> pos : ∀ (b : Box), 0 ≤ S.bound b down υ (S.square * S.factor 2 i) (S.product * S.factor 1 i)
  unfold charged; split
  --> h✝ : S.kind = 3 ∧ grid_fan_turns S.g j + S.tie ≤ grid_fan_turns S.f i
  --> ⊢ 0 ≤ S.bound b down υ (S.square * S.factor 2 i) (S.product * S.factor 1 i)
  exacts [pos b, ciInf_le_of_le ⟨0, Set.forall_mem_range.2 fun _ => pos _⟩ ⟨b, m⟩ le_rfl]

/-- **The checker's recursion** bounds the sum over the cells. -/
theorem total_le (depth : ℕ) (fee : ℝ) (fits : S.Fits b)
    (le : b.r₀ ≤ b.r₁ ∧ b.i₀ ≤ b.i₁ ∧ b.j₀ ≤ b.j₁ ∧ b.k₀ ≤ b.k₁) :
    S.total b down υ ≤ grid_boxes depth fee S.lift S.f S.kind S.g S.other S.tie down υ S.square
      S.product b.r₀ b.r₁ b.i₀ b.i₁ b.j₀ b.j₁ b.k₀ b.k₁ := by
  induction depth using Nat.strong_induction_on generalizing b with
  | _ depth ih =>
    --> ih : ∀ m < depth, ∀ {b : Box}, S.Fits b → b.r₀ ≤ b.r₁ ∧ b.i₀ ≤ b.i₁ ∧ b.j₀ ≤ b.j₁ ∧ b.k₀ ≤ b.k₁ → S.total b down υ ≤ grid_boxes m fee S.lift S.f S.kind S.g S.other S.tie down υ S.square S.product b.r₀ b.r₁ b.i₀ b.i₁ b.j₀ b.j₁ b.k₀ b.k₁
    unfold grid_boxes
    extract_lets whole _ _ dr di dj dk _ parts cut
    --> whole : ℝ;  dr di dj dk : ℕ;  parts : ℕ → ℕ;  cut : ℕ → ℕ → ℕ → ℕ → ℕ  ⊢ (long)
    refine iteInduction (fun _ => iteInduction (fun free => ?_) fun _ => ?_) fun deep => ?_
    --> x✝ : depth = 0 ∨ whole * ↑(longest✝ - grid_finest) < fee * ↑(longest✝ + b.r₀ / 4 + 512)
    --> free : S.kind = 3 ∧ grid_fan_turns S.g b.j₀ + S.tie ≤ grid_fan_turns S.f (b.i₁ - 1)
    --> ⊢ S.total b down υ ≤ 0
    · -- No ring of this box is charged, since the number of azimuths falls towards the pole.
      refine sum_nonpos fun _ _ => sum_nonpos fun j hj => sum_nonpos fun i hi => ?_
      --> x✝ : x✝¹ ∈ Ico b.r₀ b.r₁;  j : ℕ;  hj : j ∈ Ico b.j₀ b.j₁;  i : ℕ;  hi : i ∈ Ico b.i₀ b.i₁
      --> ⊢ ∑ k ∈ Ico b.k₀ b.k₁, grid_ring_mass S.g S.other j * (grid_ring_mass S.f S.kind i * S.charged i j (S.best down υ x✝¹ i j k)) ≤ 0
      have falls {f} (hf) :=
        le_of_steps (α := ℕᵒᵈ) (grid_fan_turns f) fun i hi => (H.turns f hf i hi).2
      --> falls : ∀ {f : ℕ}, f < grid_fans → ∀ (i j : ℕ), i ≤ j → j < grid_tilts (grid_fan_rule f) → grid_fan_turns f i ≤ grid_fan_turns f j
      simp only [Fits, grid_rings, free.1, hS.kinds.2.2 free.1, mem_Ico, Nat.reduceMod, one_ne_zero,
        ↓reduceIte] at fits hi hj
      --> fits : b.i₁ ≤ grid_tilts (grid_fan_rule S.f) ∧ b.j₁ ≤ grid_tilts (grid_fan_rule S.g) ∧ b.k₁ ≤ grid_cells
      --> hi : b.i₀ ≤ i ∧ i < b.i₁;  hj : b.j₀ ≤ j ∧ j < b.j₁
      simp [charged, free.1, (Nat.add_le_add_right (falls hS.g_lt _ _ hj.1 (by omega)) _).trans
        (free.2.trans (falls hS.f_lt i _ (by omega) (by omega)))]
    -- The bound of an undivided box serves all its cells, and is linear in the prices of their
    -- rings.
    --> x✝¹ : depth = 0 ∨ whole * ↑(longest✝ - grid_finest) < fee * ↑(longest✝ + b.r₀ / 4 + 512)
    --> x✝ : ¬(S.kind = 3 ∧ grid_fan_turns S.g b.j₀ + S.tie ≤ grid_fan_turns S.f (b.i₁ - 1))
    --> ⊢ S.total b down υ ≤ ↑((b.r₁ - b.r₀) * (b.k₁ - b.k₀)) * grid_between S.lift S.g S.other 1 b.j₀ b.j₁ * grid_box S.lift S.f S.kind S.g S.other down υ (S.square * grid_between S.lift S.f S.kind 2 b.i₀ b.i₁) (S.product * grid_between S.lift S.f S.kind 1 b.i₀ b.i₁) b.r₀ b.r₁ b.i₀ b.i₁ b.j₀ b.j₁ b.k₀ b.k₁
    · obtain ⟨x, _, y, _, e⟩ := S.exists_bound_eq b down υ
      --> x : ℝ;  left✝¹ : x ≥ 0;  y : ℝ;  left✝ : y ≥ 0;  e : ∀ (α β : ℝ), S.bound b down υ α β = α * x + β * y
      refine (sum_le_sum fun l hl => sum_le_sum fun j hj => sum_le_sum fun i hi =>
        sum_le_sum fun k hk => mul_le_mul_of_nonneg_left
          (mul_le_mul_of_nonneg_left (hS.charged_le H ⟨fits, hl, hi, hj, hk⟩)
            (H.mass_nonneg hS.f_lt ((mem_Ico.1 hi).2.trans_le fits.1)).1)
          (H.mass_nonneg hS.g_lt ((mem_Ico.1 hj).2.trans_le fits.2.1)).1).trans ?_
      --> ⊢ ∑ i ∈ Ico b.r₀ b.r₁, ∑ i ∈ Ico b.j₀ b.j₁, ∑ i_1 ∈ Ico b.i₀ b.i₁, ∑ i_2 ∈ Ico b.k₀ b.k₁, grid_ring_mass S.g S.other i * (grid_ring_mass S.f S.kind i_1 * S.bound b down υ (S.square * S.factor 2 i_1) (S.product * S.factor 1 i_1)) ≤ …
      have sum {f kind i j} (hf power) (le : j ≤ grid_rings f kind) :=
        sum_nonneg (s := Ico i j) fun k hk => (H.mass_nonneg hf ((mem_Ico.1 hk).2.trans_le le)).elim
          fun m w => mul_nonneg m (w S.lift power)
      --> sum : ∀ {f kind i j : ℕ}, f < grid_fans → ∀ (power : ℕ), j ≤ grid_rings f kind → 0 ≤ ∑ i ∈ Ico i j, grid_ring_mass f kind i * grid_ring_factor S.lift f kind power i
      have own (power) := le_grid_between S.lift power le.2.1 fits.1
      --> own : ∀ (power : ℕ), ∑ k ∈ Ico b.i₀ b.i₁, grid_ring_mass S.f S.kind k * grid_ring_factor S.lift S.f S.kind power k ≤ grid_between S.lift S.f S.kind power b.i₀ b.i₁
      have := hS.square; have := hS.product
      --> this✝ : 0 ≤ S.square;  this : 0 ≤ S.product
      have := (sum hS.f_lt 1 fits.1).trans (own 1)
      --> this : 0 ≤ grid_between S.lift S.f S.kind 1 b.i₀ b.i₁
      have := (sum hS.f_lt 2 fits.1).trans (own 2)
      --> this : 0 ≤ grid_between S.lift S.f S.kind 2 b.i₀ b.i₁
      have := sum (i := b.j₀) hS.g_lt 1 fits.2.1
      --> this : 0 ≤ ∑ i ∈ Ico b.j₀ b.j₁, grid_ring_mass S.g S.other i * grid_ring_factor S.lift S.g S.other 1 i
      have one (j) : grid_ring_factor S.lift S.g S.other 1 j = 1 := by
        grind [grid_ring_factor, hS.kinds]
      simp only [e, sum_const, Nat.card_Ico, nsmul_eq_mul]
      --> ⊢ ↑(b.r₁ - b.r₀) * ∑ x_1 ∈ Ico b.j₀ b.j₁, ∑ x_2 ∈ Ico b.i₀ b.i₁, ↑(b.k₁ - b.k₀) * (grid_ring_mass S.g S.other x_1 * (grid_ring_mass S.f S.kind x_2 * (S.square * S.factor 2 x_2 * x + S.product * S.factor 1 x_2 * y))) ≤ … * (S.square * … * x + S.product * … * y)
      grw [← le_grid_between _ 1 le.2.2.1 fits.2.1, ← own, ← own]
      --> ⊢ … ≤ (↑((b.r₁ - b.r₀) * (b.k₁ - b.k₀)) * ∑ k ∈ Ico b.j₀ b.j₁, grid_ring_mass S.g S.other k * grid_ring_factor S.lift S.g S.other 1 k) * ((S.square * ∑ k ∈ Ico b.i₀ b.i₁, grid_ring_mass S.f S.kind k * grid_ring_factor S.lift S.f S.kind 2 k) * x + (S.product * ∑ k ∈ Ico b.i₀ b.i₁, grid_ring_mass S.f S.kind k * grid_ring_factor S.lift S.f S.kind 1 k) * y)
      simp only [one, mul_sum, sum_mul, ← sum_add_distrib]
      exact (sum_comm.trans
        (sum_congr rfl fun _ _ => sum_congr rfl fun _ _ => by push_cast; ring)).le
    -- Otherwise we cut all four ranges.
    --> deep : ¬(depth = 0 ∨ whole * ↑(longest✝ - grid_finest) < fee * ↑(longest✝ + b.r₀ / 4 + 512))
    --> ⊢ S.total b down υ ≤ ∑ r ∈ range (parts dr), ∑ j ∈ range (parts dj), ∑ i ∈ range (parts di), ∑ k ∈ range (parts dk), grid_boxes (depth - 1) fee S.lift S.f S.kind S.g S.other S.tie down υ S.square S.product (cut b.r₀ b.r₁ dr r) (cut b.r₀ b.r₁ dr (r + 1)) (cut b.i₀ b.i₁ di i) (cut b.i₀ b.i₁ di (i + 1)) (cut b.j₀ b.j₁ dj j) (cut b.j₀ b.j₁ dj (j + 1)) (cut b.k₀ b.k₁ dk k) (cut b.k₀ b.k₁ dk (k + 1))
    have pos (side) : 0 < parts side := by unfold parts; /-> ⊢ 0 < if 2 * longest✝ < 3 * side then 2 else 1 -/ positivity
    have part {first last side n} (le : first ≤ last) (m : n ∈ range (parts side)) :
        cut first last side n ≤ cut first last side (n + 1) ∧
        cut first last side (n + 1) ≤ last := by
      unfold cut
      --> ⊢ first + (last - first) * n / parts side ≤ first + (last - first) * (n + 1) / parts side ∧ first + (last - first) * (n + 1) / parts side ≤ last
      exact ⟨by gcongr; omega, by grw [Nat.add_one_le_of_lt (mem_range.1 m)]; /-> ⊢ first + (last - first) * parts side / parts side ≤ last -/ simp [pos, le]⟩
    simp only [total, sum_Ico_parts (pos dr) le.1, sum_Ico_parts (pos di) le.2.1,
      sum_Ico_parts (pos dj) le.2.2.1, sum_Ico_parts (pos dk) le.2.2.2,
      sum_comm (s := Ico _ _) (t := range _)]
    gcongr 4 with l hl j hj i hi k hk
    --> l : ℕ;  hl : l ∈ range (parts dr);  j : ℕ;  hj : j ∈ range (parts dj);  i : ℕ
    --> hi : i ∈ range (parts di);  k : ℕ;  hk : k ∈ range (parts dk)  ⊢ (long)
    exact ih _ (by omega) (b := ⟨_, _, _, _, _, _, _, _⟩)
      ⟨(part le.2.1 hi).2.trans fits.1,
        (part le.2.2.1 hj).2.trans fits.2.1, (part le.2.2.2 hk).2.trans fits.2.2⟩
      ⟨(part le.1 hl).1, (part le.2.1 hi).1, (part le.2.2.1 hj).1, (part le.2.2.2 hk).1⟩

/-- **The sum of the means** over a range of distances is at most the checker's `grid_mean`,
whatever its `fee`. -/
theorem sum_mean_le (fee : ℝ) {r₀ r₁ : ℕ} (le : r₀ ≤ r₁) :
    ∑ l ∈ Ico r₀ r₁, S.mean l ≤
      grid_mean fee S.lift S.f S.kind S.g S.other S.tie S.square S.product r₀ r₁ := by
  grw [grid_mean, ← sum_le_sum fun _ _ => sum_le_sum fun _ _ =>
    hS.total_le H (b := ⟨r₀, r₁, 0, grid_rings _ _, 0, grid_rings _ _, 0, _⟩) _ _
      ⟨le_rfl, le_rfl, le_rfl⟩ (by simpa)]
  --> ⊢ ∑ l ∈ Ico r₀ r₁, S.mean l ≤ 1 / 2 / ↑grid_cells * ∑ i ∈ range 2, ∑ i_1 ∈ range 2, S.total { r₀ := r₀, r₁ := r₁, i₀ := 0, i₁ := grid_rings S.f S.kind, j₀ := 0, j₁ := grid_rings S.g S.other, k₀ := 0, k₁ := grid_cells } i i_1
  simp only [mean, overRings, total, sum_range_succ, sum_range_zero, zero_add, ← range_eq_Ico,
    ← sum_add_distrib, mul_sum]
  gcongr 3
  --> l : ℕ;  a✝² : l ∈ Ico r₀ r₁;  a✝¹ : x✝ ∈ range (grid_rings S.g S.other);  x : ℕ
  --> a✝ : x ∈ range (grid_rings S.f S.kind)  ⊢ (long)
  simp only [charged, size, overRings, sum_range_succ, sum_range_zero, zero_add]
  split; /-> h✝ : S.kind = 3 ∧ grid_fan_turns S.g x✝ + S.tie ≤ grid_fan_turns S.f x  ⊢ (long) -/ · simp
  --> h✝ : ¬(S.kind = 3 ∧ grid_fan_turns S.g x✝ + S.tie ≤ grid_fan_turns S.f x)  ⊢ (long)
  simp only [← sum_add_distrib, sum_div, mul_sum]
  exact sum_le_sum fun _ _ => le_of_eq (by simp [grid_ring_mass.eq_1 _ 2]; /-> a✝¹ : x✝² ∈ range (grid_rings S.g S.other);  h✝ : ¬(S.kind = 3 ∧ grid_fan_turns S.g x✝² + S.tie ≤ grid_fan_turns S.f x);  x✝ : x✝¹ ∈ range (grid_rings S.f 2)  ⊢ (long) -/ ring)

variable {Γ : Dipole → Dipole → ℂ} (C : Continuation Γ)
  (im : S.Lifts z h) (re : z.re ∈ cell (1 / 256) l)
  (ring : InRing S.f S.kind σ i c s) (ring' : InRing S.g S.other τ j (cos θ) (sin θ))
include im re ring ring'

/-- **The burden in a box** is at most the checker's bound, at any position in one of its cells. -/
theorem burdens_le {p : ComplexPoint} (hp : OnRing S.kind h c s φ p)
    (turn : InRing S.f 2 υ k (cos φ) |sin φ|) (m : S.Holds b l i j k) (pos : 0 ≤ α ∧ 0 ≤ β) :
    C.burdens α β S.first S.second (centred (shell_length S.second • polarDir θ 0))
        (rod S.first z p) ≤
      S.bound b ((σ + τ) % 2) υ α β := by
  have own := H.mem_of_inRing hS.f_lt hS.kinds.1 ring m.ring m.fits.1
  --> own : (fun x => Between (grid_low S.f S.kind b.i₀ b.i₁ x) (grid_high S.f S.kind b.i₀ b.i₁ x)) 0 (1048576 * ((-1) ^ σ * c)) ∧ (fun x => Between (grid_low S.f S.kind b.i₀ b.i₁ x) (grid_high S.f S.kind b.i₀ b.i₁ x)) 1 (1048576 * s)
  have other := H.mem_of_inRing hS.g_lt (by grind [hS.kinds]) ring' m.other m.fits.2.1
  --> other : (fun x => Between (grid_low S.g S.other b.j₀ b.j₁ x) (grid_high S.g S.other b.j₀ b.j₁ x)) 0 (1048576 * ((-1) ^ τ * cos θ)) ∧ (fun x => Between (grid_low S.g S.other b.j₀ b.j₁ x) (grid_high S.g S.other b.j₀ b.j₁ x)) 1 (1048576 * sin θ)
  have angle := H.mem_of_inRing hS.f_lt (by omega) turn m.azimuth m.fits.2.2
  --> angle : (fun x => Between (grid_low S.f 2 b.k₀ b.k₁ x) (grid_high S.f 2 b.k₀ b.k₁ x)) 0 (1048576 * ((-1) ^ υ * cos φ)) ∧ (fun x => Between (grid_low S.f 2 b.k₀ b.k₁ x) (grid_high S.f 2 b.k₀ b.k₁ x)) 1 (1048576 * |sin φ|)
  have far : Between b.r₀ b.r₁ (256 * z.re) := by
    grw [Between, (mem_Ico.1 m.distance).1, ← Nat.add_one_le_of_lt (mem_Ico.1 m.distance).2]
    --> ⊢ ↑l ≤ 256 * z.re ∧ 256 * z.re ≤ ↑(l + 1)
    constructor <;> linarith [re.1, re.2]
  have long {f} (hf : f < grid_fans) : Between (grid_length _) _ _ :=
    ⟨grid_floor_le le_rfl (by linarith [H.charges.length _ (H.shell f hf).1]),
      H.lengths _ (H.shell f hf).1⟩
  --> long : ∀ {f : ℕ}, f < grid_fans → Between (grid_length (grid_fan_shell f)) (grid_length (grid_fan_shell f) + 2) (256 * shell_length (grid_fan_shell f))
  have length := (H.charges.length _ (H.shell _ hS.f_lt).1).1
  --> length : 0 < shell_length (grid_fan_shell S.f)
  have rigid := hp.rod (z := z) (H.shell _ hS.f_lt).1 length hS.lift_lt <| by
    --> ⊢ |z.im| + shell_length (grid_fan_shell S.f) / 2 * h ≤ strip_height S.lift
    unfold Lifts at im; /-> im : if S.kind = 0 then h = 0 ∧ |z.im| ≤ strip_height S.lift else z.im = 0 ∧ shell_length S.first / 2 * h = strip_height S.lift -/ split_ifs at im <;> simp [im]
  --> rigid : IsRod (grid_fan_shell S.f) S.lift (rod (grid_fan_shell S.f) z p)
  have real := inShell_smul H.charges (H.shell _ hS.g_lt).1 (polarDir θ 0)
  -- The motion stretches the arm or the ring.
  --> real : InShell (grid_fan_shell S.g) (centred (shell_length (grid_fan_shell S.g) • ↑(polarDir θ 0)))
  have grow {x₀ x₁ x} (n) (pos : n ≠ 0) (hx : Between x₀ x₁ (128 * shell_length S.first * x)) :=
    hx.hypot (.self (if S.kind = n then grid_level S.lift else 0))
      (z := 128 * shell_length S.first * stretch S.kind n h x) (by
        --> x₀ x₁ : ℕ;  x : ℝ;  n : ℕ;  pos : n ≠ 0;  hx : Between x₀ x₁ (128 * shell_length S.first * x)
        --> ⊢ (128 * shell_length S.first * stretch S.kind n h x) ^ 2 = (128 * shell_length S.first * x) ^ 2 + ↑(if S.kind = n then grid_level S.lift else 0) ^ 2
        unfold stretch; split; swap; /-> h✝ : ¬S.kind = n  ⊢ (128 * shell_length S.first * x) ^ 2 = (128 * shell_length S.first * x) ^ 2 + ↑0 ^ 2 -/ simp
        --> h✝ : S.kind = n  ⊢ (128 * shell_length S.first * √(x ^ 2 + h ^ 2)) ^ 2 = … + ↑(grid_level S.lift) ^ 2
        rw [Lifts, ite_eq_right (by omega)] at im
        --> im : z.im = 0 ∧ shell_length S.first / 2 * h = strip_height S.lift
        rw [mul_pow, sq_sqrt (by positivity), grid_level_eq, ← im.2]
        --> ⊢ (128 * shell_length S.first) ^ 2 * (x ^ 2 + h ^ 2) = … + (256 * (shell_length S.first / 2 * h)) ^ 2
        ring)
      (by unfold stretch; split; /-> x₀ x₁ : ℕ;  x : ℝ;  n : ℕ;  pos : n ≠ 0;  hx : Between x₀ x₁ (128 * shell_length S.first * x);  h✝ : S.kind = n  ⊢ 0 ≤ 128 * shell_length S.first * √(x ^ 2 + h ^ 2) -/ exacts [by positivity, hx.nonneg])
  --> grow : ∀ {x₀ x₁ : ℕ} {x : ℝ} (n : ℕ), n ≠ 0 → Between x₀ x₁ (128 * shell_length S.first * x) → Between (grid_root (x₀ ^ 2 + (if S.kind = n then grid_level S.lift else 0) ^ 2)) (grid_upper_root (x₁ ^ 2 + (if S.kind = n then grid_level S.lift else 0) ^ 2)) (128 * shell_length S.first * stretch S.kind n h x)
  have arm := grow (x := 1) 2 two_ne_zero ((long hS.f_lt).div 2).congr
  -- In the lower hemisphere, we reverse both dipoles.
  --> arm : Between (grid_root ((grid_length (grid_fan_shell S.f) / 2) ^ 2 + (if S.kind = 2 then grid_level S.lift else 0) ^ 2)) (grid_upper_root (grid_ceiling (grid_length (grid_fan_shell S.f) + 2) 2 ^ 2 + (if S.kind = 2 then grid_level S.lift else 0) ^ 2)) (128 * shell_length S.first * stretch S.kind 2 h 1)
  obtain ⟨V, pose⟩ := hp.exists_pose σ (shell_length S.first) (shell_length S.second) θ
  --> V : Space ≃ₗᵢ[ℝ] Space
  --> pose : IsPose V S.kind (((-1) ^ σ * (shell_length S.first / 2)) • p) (((-1) ^ σ * (shell_length S.second / 2)) • ↑(polarDir θ 0)) (128 * shell_length S.first * ((-1) ^ σ * (stretch S.kind 2 h 1 * c))) (128 * shell_length S.first * stretch S.kind 3 h (stretch S.kind 2 h 1 * s)) (128 * shell_length S.second * ((-1) ^ σ * cos θ)) (128 * shell_length S.second * sin θ) (cos φ) (sin φ)
  have sign (n) (x : ℝ) : (-1) ^ n * ((-1) ^ n * x) = x := by simp [← mul_assoc, ← mul_pow]
  rw [← sign υ (cos φ), ← sign τ (cos θ), ← mul_assoc _ (_ ^ τ), ← pow_add,
    mul_left_comm _ (_ ^ (σ + τ)), neg_one_pow_eq_pow_mod_two (σ + τ)] at pose
  --> pose : IsPose V S.kind … … … … ((-1) ^ ((σ + τ) % 2) * (128 * shell_length S.second * ((-1) ^ τ * cos θ))) … ((-1) ^ υ * ((-1) ^ υ * cos φ)) (sin φ)
  have key (hA hB) := C.burdens_le_posed (a := S.first) (b := S.second) (c := S.lift) H.toCaseChecks
    H.charges pos hA hB pose (by
      --> hA : IsRod S.first S.lift (z • ofSpace ↑Dir.up + ((-1) ^ σ * (shell_length S.first / 2)) • p, z • ofSpace ↑Dir.up - ((-1) ^ σ * (shell_length S.first / 2)) • p)
      --> hB : InShell S.second (((-1) ^ σ * (shell_length S.second / 2)) • ↑(polarDir θ 0), -(((-1) ^ σ * (shell_length S.second / 2)) • ↑(polarDir θ 0)))
      --> ⊢ if S.kind = 0 then (((-1) ^ σ * (shell_length S.first / 2)) • p).im = 0 else z.im = 0 ∧ ‖(((-1) ^ σ * (shell_length S.first / 2)) • p).im‖ = strip_height S.lift
      unfold Lifts at im
      --> im : if S.kind = 0 then h = 0 ∧ |z.im| ≤ strip_height S.lift else z.im = 0 ∧ shell_length S.first / 2 * h = strip_height S.lift
      split_ifs at im ⊢ <;>
        simp [norm_smul, abs_of_pos length, ← norm_eq_zero (E := Space), hp.im, im])
    (fun tilted =>
      arm.congr (by simp [stretch, tilted, norm_smul, hp.norm_re, abs_of_pos length]; ring)) far
    ((arm.mul own.1).div 1048576).congr (grow 3 three_ne_zero ((arm.mul own.2).div 1048576).congr)
    (((long hS.g_lt).mul other.1).div 2097152).congr
    (((long hS.g_lt).mul other.2).div 2097152).congr angle.1 angle.2.2
  have tips (v : Space) : centred (shell_length S.second • v) =
      ((shell_length S.second / 2) • v, -((shell_length S.second / 2) • v)) := by
    ext1 <;> dsimp [centred] <;> module
  rw [tips] at real ⊢
  --> real : InShell (grid_fan_shell S.g) ((shell_length S.second / 2) • ↑(polarDir θ 0), -((shell_length S.second / 2) • ↑(polarDir θ 0)))
  --> ⊢ C.burdens α β S.first S.second ((shell_length S.second / 2) • ↑(polarDir θ 0), -((shell_length S.second / 2) • ↑(polarDir θ 0))) (rod S.first z p) ≤ S.bound b ((σ + τ) % 2) υ α β
  obtain e | e := neg_one_pow_eq_or ℝ σ <;>
    simp only [e, one_mul, neg_mul, neg_smul, neg_neg, sub_neg_eq_add, ← sub_eq_add_neg] at key
  --> e : (-1) ^ σ = 1
  exacts [key rigid real, C.burdens_swap.ge.trans (key rigid.swap real.swap)]

/-- **The mean burden on a ring**, and on its mirror image in the other edge. -/
theorem ring_le {p : ℝ → ComplexPoint} (hp : ∀ φ, OnRing S.kind h c s φ (p φ))
    (cp : Continuous p := by fun_prop) :
    letI F := C.burden (S.square * S.factor 2 i) (S.product * S.factor 1 i) S.first S.second
      (centred (shell_length S.second • polarDir θ 0))
    (∫ φ, F (rod S.first z (p φ)) ∂𝕋 + ∫ φ, F (rod S.first (star z) (star (p φ))) ∂𝕋) / 2 ≤
      S.size l τ j σ i := by
  rw [← integral_add hasMean hasMean, size]
  --> ⊢ (∫ (a : ℝ), C.burden (S.square * S.factor 2 i) (S.product * S.factor 1 i) S.first S.second … (rod S.first z (p a)) + C.burden (S.square * S.factor 2 i) (S.product * S.factor 1 i) S.first S.second … (rod S.first (star z) (star (p a))) ∂𝕋) / 2 ≤ (overRings S.f 2 fun x => S.best ((σ + τ) % 2) x l i j) / 2
  gcongr
  --> ⊢ ∫ (a : ℝ), … ∂𝕋 ≤ overRings S.f 2 …
  refine mean_turn_le H.cells_pos fun υ k φ zone => ?_
  --> υ k : ℕ;  φ : ℝ;  zone : InZone (grid_rings S.f 2) υ k φ  ⊢ (long)
  have : Nonempty {b // S.Holds b l i j k} :=
    ⟨⟨l, l + 1, i, i + 1, j, j + 1, k, k + 1⟩, ⟨ring.lt, ring'.lt, zone.lt⟩,
      by simp, by simp, by simp, by simp⟩
  simp only [rod_star]
  constructor <;> exact le_ciInf fun b => hS.burdens_le H C im re ring ring' (hp _)
    (by simpa [abs_of_nonneg zone.sin_nonneg] using zone.inRing S.f 2) b.2
    (hS.prices_nonneg H ring.lt)

end IsProper

end Spot

end Jellium.Sharp.Grid

end

end Jellium.Upper.Sharp.Quadrature.Box

section Jellium.Upper.Sharp.Quadrature.Side

/-!
# The errors of one dipole's angles

At complex angles, we split the product of the energy and the remainder into their squares. The
energy leaves a `load`, which Plancherel's theorem will sum over all distances. The remainder leaves
a sum over boxes.

A *side* is one of the two dipoles. We replace the tilt of side 0 by its rule, then that of side 1,
and last the azimuth. The side in question always comes first, with the shell `a` and the fan `f`,
while the other has `b` and `g`. The *balance* `κ` is the weight of the energy's square, and the
*swell* of degree `l` is its weight `cosh (2 η (l + 1))` at the imaginary angle `η`. A *spot* is the
setting of one sum over boxes (`Box.lean`).

## Main statement

* `HasFans.sideErrors_le`.
-/

open MeasureTheory Finset Real Numerics Jellium.Math Jellium.Kick Jellium.Growth Jellium.Dipoles
open Complex (I)
open scoped Shortcuts

noncomputable section

namespace Jellium.Sharp.Grid

section Load

variable (a b : ℕ) (r : ℝ)

/-- The part of the energy that has the degree `l` in the first axis. -/
def degreePart (l : ℕ) (n m : Dir) : ℂ :=
  ∑ k ∈ range (grid_degrees b), (shellTable a b).field {(l, k)} r n m

/-- The squared norm of the energy in the first axis, with the swell of each degree, if the second
has the tilt `θ`. -/
def axisLoad (θ : ℝ) : ℝ :=
  ∑ l ∈ range (grid_degrees a),
    swell (grid_eta a) (l + 1) * ∫ n, ‖degreePart a b r l n (polarDir θ 0)‖ ^ 2 ∂𝕊

/-- The squared norm of the energy in both axes, with the swell of the first, and a little of that
of the second. -/
def load : ℝ :=
  ∑ l ∈ degrees a b,
    grid_swell a l.1 * ((1 + grid_crowding * grid_swell b l.2) * (shellTable a b).meanSq {l} r)

@[fun_prop]
theorem continuous_degreePart (l : ℕ) :
    Continuous fun p : Dir × Dir => degreePart a b r l p.1 p.2 := by
  unfold degreePart; /-> ⊢ Continuous fun p => ∑ k ∈ range (grid_degrees b), (shellTable a b).field {(l, k)} ↑r ↑p.1 ↑p.2 -/ fun_prop

theorem degreePart_mem (m : Dir) (l : ℕ) : (degreePart a b r l · m) ∈ harmonics l := by
  simpa only [sum_fn, degreePart] using (harmonics l).sum_mem
    fun k (_ : k ∈ range (grid_degrees b)) => ((shellTable a b).field_mem (l, k) r m).1

theorem isAxial_degreePart (l : ℕ) : IsAxial (‖degreePart a b r l · ·‖ ^ 2) :=
  .map (fun _ _ _ _ _ => sum_congr rfl fun _ _ => WaveTable.isAxial_field ..) fun v : ℂ => ‖v‖ ^ 2

end Load

variable {Γ : Dipole → Dipole → ℂ} {a b c f g j l τ side : ℕ} {r κ θ : ℝ}

/-- The mean over the other tilt, which is continuous for side 0, and already discrete for side
1. -/
def overTilts (f side : ℕ) (F : ℝ → ℝ) : ℝ :=
  if side = 0 then ∫ c, F (arccos c) ∂heightMeasure
  else ∑ j ∈ range (fanTilts f).size, (fanTilts f).share j * F ((fanTilts f).angle j)

theorem fan_defect_nonneg (pos : 0 < grid_slant (grid_fan_shell f) c) :
    0 ≤ grid_fan_defect f c := by
  rw [grid_fan_defect, grid_defect_eq]; /-> ⊢ 0 ≤ (fullTilts (grid_fan_rule f)).defect (sharp_arsinh (grid_slant (grid_fan_shell f) c)) -/ exact Tilts.defect_nonneg _ (arsinh_pos_iff.2 pos)

theorem HasFans.one_le_crowd (H : HasFans) (pos : 0 < grid_crowding) (hf : f < grid_fans) :
    1 ≤ grid_crowd f := by
  have slant := (H.shell f hf).2.1
  --> slant : 0 < grid_fan_slant f
  have := fan_defect_nonneg slant
  --> this : 0 ≤ grid_fan_defect f (grid_lift (grid_fan_shell f))
  exact le_add_of_nonneg_right (by positivity)

/-- Either mean of the norm in one axis is bounded by the load. -/
theorem HasFans.overTilts_load (H : HasFans) (pos : 0 < grid_crowding) (hf : f < grid_fans)
    (hs : side < 2) :
    overTilts f side (axisLoad a (grid_fan_shell f) r) ≤
      grid_crowd f ^ side * load a (grid_fan_shell f) r := by
  set b := grid_fan_shell f
  --> ⊢ overTilts f side (axisLoad a b r) ≤ grid_crowd f ^ side * load a b r
  have mem (l) (n : Dir) (k) := ((shellTable a b).field_mem (l, k) r n).2
  --> mem : ∀ (l : ℕ) (n : Dir) (k : ℕ), (fun n_1 => (shellTable a b).field {(l, k)} ↑r ↑n ↑n_1) ∈ harmonics (l, k).2
  have key {F : ℕ → Dir → ℝ} {γ : ℕ → ℝ}
      (le : ∀ l n, F l n ≤
        ∑ k ∈ range (grid_degrees b), γ k * ∫ m, ‖(shellTable a b).field {(l, k)} r n m‖ ^ 2 ∂𝕊)
      (c : ∀ l, Continuous (F l))
      (hγ : ∀ k, γ k ≤ grid_crowd f ^ side * (1 + grid_crowding * swell (grid_eta b) (k + 1))) :
      ∑ l ∈ range (grid_degrees a), swell (grid_eta a) (l + 1) * ∫ n, F l n ∂𝕊 ≤
        grid_crowd f ^ side * load a b r := by
    simp only [load, degrees, sum_product, mul_sum, mul_left_comm (_ ^ side) (swell _ _),
      grid_swell_eq]
    --> ⊢ … ≤ ∑ x ∈ range (grid_degrees a), ∑ x_1 ∈ range (grid_degrees b), swell (grid_eta a) (x + 1) * (grid_crowd f ^ side * ((1 + grid_crowding * swell (grid_eta b) (x_1 + 1)) * (shellTable a b).meanSq {(x, x_1)} ↑r))
    refine sum_le_sum fun l _ => ?_
    --> l : ℕ;  x✝ : l ∈ range (grid_degrees a)
    --> ⊢ … ≤ ∑ x ∈ range (grid_degrees b), swell (grid_eta a) (l + 1) * (grid_crowd f ^ side * ((1 + grid_crowding * swell (grid_eta b) (x + 1)) * (shellTable a b).meanSq {(l, x)} ↑r))
    have := swell_pos (grid_eta a) (l + 1)
    --> this : 0 < swell (grid_eta a) (l + 1)
    grw [integral_mono hasMean hasMean (le l), integral_finsetSum _ fun _ _ => hasMean, ← mul_sum]
    --> ⊢ swell (grid_eta a) (l + 1) * ∑ i ∈ range (grid_degrees b), ∫ (a_1 : Dir), γ i * ∫ (m : Dir), ‖(shellTable a b).field {(l, i)} ↑r ↑a_1 ↑m‖ ^ 2 ∂𝕊 ∂𝕊 ≤ swell (grid_eta a) (l + 1) * ∑ i ∈ range (grid_degrees b), grid_crowd f ^ side * ((1 + grid_crowding * swell (grid_eta b) (i + 1)) * (shellTable a b).meanSq {(l, i)} ↑r)
    gcongr with k
    --> k : ℕ;  a✝ : k ∈ range (grid_degrees b)
    --> ⊢ ∫ (a_1 : Dir), γ k * ∫ (m : Dir), ‖(shellTable a b).field {(l, k)} ↑r ↑a_1 ↑m‖ ^ 2 ∂𝕊 ∂𝕊 ≤ grid_crowd f ^ side * ((1 + grid_crowding * swell (grid_eta b) (k + 1)) * (shellTable a b).meanSq {(l, k)} ↑r)
    grw [integral_const_mul, hγ, WaveTable.meanSq, integral_prod _ hasMean, mul_assoc]
  -- Parseval's formula serves for a continuous tilt, and the nodes add a little of the swell.
  interval_cases side <;> simp only [overTilts, axisLoad, one_ne_zero, ↓reduceIte]
  --> hs : 0 < 2
  --> key : ∀ {F : ℕ → Dir → ℝ} {γ : ℕ → ℝ}, … → (∀ (l : ℕ), Continuous (F l)) → (∀ (k : ℕ), γ k ≤ grid_crowd f ^ 0 * …) → … ≤ grid_crowd f ^ 0 * load a b r
  --> ⊢ ∫ (c : ℝ), ∑ l ∈ range (grid_degrees a), swell (grid_eta a) (l + 1) * ∫ (n : Dir), ‖degreePart a b r l n (polarDir (arccos c) 0)‖ ^ 2 ∂𝕊 ∂heightMeasure ≤ grid_crowd f ^ 0 * load a b r
  · refine le_of_eq_of_le ?_ (key (fun l n => mean_harmonics_sq_le (mem l n) _ (by fun_prop))
      (by fun_prop) fun k => by simp [pos, (swell_pos _ _).le])
    --> ⊢ … = ∑ l ∈ range (grid_degrees a), swell (grid_eta a) (l + 1) * ∫ (n : Dir), ∫ (n_1 : Dir), ‖∑ l_1 ∈ range (grid_degrees b), (shellTable a b).field {(l, l_1)} ↑r ↑n ↑n_1‖ ^ 2 ∂𝕊 ∂𝕊
    refine (integral_finsetSum _ fun _ _ => hasMean).trans (sum_congr rfl fun l _ => ?_)
    --> l : ℕ;  x✝ : l ∈ range (grid_degrees a)
    --> ⊢ ∫ (a_1 : ℝ), swell (grid_eta a) (l + 1) * ∫ (n : Dir), ‖degreePart a b r l n (polarDir (arccos a_1) 0)‖ ^ 2 ∂𝕊 ∂heightMeasure = …
    rw [integral_const_mul, ← (isAxial_degreePart a b r l).mean_pair, integral_prod _ hasMean]
    --> ⊢ swell (grid_eta a) (l + 1) * ∫ (x : Dir), ∫ (y : Dir), ‖degreePart a b r l (x, y).1 (x, y).2‖ ^ 2 ∂𝕊 ∂𝕊 = …
    rfl
  --> hs : 1 < 2
  --> key : ∀ {F : ℕ → Dir → ℝ} {γ : ℕ → ℝ}, … → (∀ (l : ℕ), Continuous (F l)) → (∀ (k : ℕ), γ k ≤ grid_crowd f ^ 1 * …) → … ≤ grid_crowd f ^ 1 * load a b r
  --> ⊢ ∑ j ∈ range (fanTilts f).size, (fanTilts f).share j * ∑ l ∈ range (grid_degrees a), swell (grid_eta a) (l + 1) * ∫ (n : Dir), ‖degreePart a b r l n (polarDir ((fanTilts f).angle j) 0)‖ ^ 2 ∂𝕊 ≤ grid_crowd f ^ 1 * load a b r
  refine le_of_eq_of_le ?_
    (key (fun l n => sum_harmonics_sq_le (mem l n) (H.isProper hf) (H.eta_pos hf))
      (by fun_prop) fun k => ?_)
  --> ⊢ … = ∑ l ∈ range (grid_degrees a), swell (grid_eta a) (l + 1) * ∫ (n : Dir), ∑ i ∈ range (fanTilts f).size, (fanTilts f).share i * ∫ (φ : ℝ), ‖∑ l_1 ∈ range (grid_degrees b), (shellTable a b).field {(l, l_1)} ↑r ↑n ↑(polarDir ((fanTilts f).angle i) φ)‖ ^ 2 ∂𝕋 ∂𝕊
  · simp only [mul_sum, mul_left_comm _ (swell _ _)]
    --> ⊢ ∑ x ∈ range (fanTilts f).size, ∑ x_1 ∈ range (grid_degrees a), swell (grid_eta a) (x_1 + 1) * ((fanTilts f).share x * ∫ (n : Dir), ‖degreePart a b r x_1 n (polarDir ((fanTilts f).angle x) 0)‖ ^ 2 ∂𝕊) = …
    refine sum_comm.trans (sum_congr rfl fun l _ => ?_)
    --> l : ℕ;  x✝ : l ∈ range (grid_degrees a)
    --> ⊢ ∑ x ∈ range (fanTilts f).size, swell (grid_eta a) (l + 1) * ((fanTilts f).share x * ∫ (n : Dir), ‖degreePart a b r l n (polarDir ((fanTilts f).angle x) 0)‖ ^ 2 ∂𝕊) = …
    rw [integral_finsetSum _ fun _ _ => hasMean, mul_sum]
    --> ⊢ … = ∑ i ∈ range (fanTilts f).size, swell (grid_eta a) (l + 1) * ∫ (a_1 : Dir), (fanTilts f).share i * ∫ (φ : ℝ), ‖∑ l_1 ∈ range (grid_degrees b), (shellTable a b).field {(l, l_1)} ↑r ↑a_1 …‖ ^ 2 ∂𝕋 ∂𝕊
    congr! 2 with j
    --> j : ℕ;  a✝ : j ∈ range (fanTilts f).size
    --> ⊢ (fanTilts f).share j * ∫ (n : Dir), ‖degreePart a b r l n (polarDir ((fanTilts f).angle j) 0)‖ ^ 2 ∂𝕊 = ∫ (a_1 : Dir), (fanTilts f).share j * ∫ (φ : ℝ), ‖∑ l_1 ∈ range (grid_degrees b), (shellTable a b).field {(l, l_1)} ↑r ↑a_1 ↑(polarDir ((fanTilts f).angle j) φ)‖ ^ 2 ∂𝕋 ∂𝕊
    rw [integral_const_mul, mean_comm]
    --> ⊢ … = (fanTilts f).share j * ∫ (y : ℝ), ∫ (x : Dir), ‖∑ l_1 ∈ range (grid_degrees b), (shellTable a b).field {(l, l_1)} ↑r ↑x ↑(polarDir ((fanTilts f).angle j) y)‖ ^ 2 ∂𝕊 ∂𝕋
    exact congrArg _
      (integral_eq_const (.of_forall fun φ => (isAxial_degreePart a b r l).mean_eq _ φ)).symm
  --> k : ℕ
  --> ⊢ 1 + (fanTilts f).defect (grid_eta (grid_fan_shell f)) / sinh (grid_eta (grid_fan_shell f)) * (2 / π) * swell (grid_eta (grid_fan_shell f)) (k + 1) ≤ grid_crowd f ^ 1 * (1 + grid_crowding * swell (grid_eta b) (k + 1))
  · have := swell_pos (grid_eta b) (k + 1)
    --> this : 0 < swell (grid_eta b) (k + 1)
    rw [pow_one, mul_one_add, ← mul_assoc]
    --> ⊢ … ≤ grid_crowd f + grid_crowd f * grid_crowding * swell (grid_eta b) (k + 1)
    gcongr ?_ + ?_ * _
    --> ⊢ 1 ≤ grid_crowd f
    · exact H.one_le_crowd pos hf
    --> ⊢ … ≤ grid_crowd f * grid_crowding
    · simpa [grid_crowd, add_mul, pos.ne', grid_fan_defect, grid_defect_eq, grid_eta,
        grid_fan_slant, sharp_arsinh_eq] using pos.le

namespace Continuation

variable (C : Continuation Γ)

/-- We split the integrand into the square of the energy `F`, with the balance `κ`, and the burden.
Here `ε` is the defect of a rule, and `w` is the sine of a complex tilt, or else 1. -/
theorem mean_split_le {X : Type} [MetricSpace X] [MeasurableSpace X] [OpensMeasurableSpace X]
    {μ : Measure X} [IsCompactMeasure μ] {A : X → ComplexEnds} {B : Dipole} {ε α β : ℝ}
    {w : ℂ} (F : X → ℂ) (hκ : 0 < κ) (hε : 0 ≤ ε) (hα : α = ε ^ 2 / (4 * κ)) (hβ : ε * ‖w‖ ≤ β)
    (hF : Continuous F := by fun_prop) (hA : Continuous A := by fun_prop) :
    ε * ∫ x, ‖w * ((F x + middleRanges a b B (A x)) * C.value a b B (A x))‖ ∂μ -
        κ * ∫ x, ‖w * F x‖ ^ 2 ∂μ ≤
      ∫ x, C.burden α β a b B (A x) ∂μ := by
  rw [← integral_const_mul, ← integral_const_mul, ← integral_sub hasMean hasMean]
  --> ⊢ ∫ (a_1 : X), ε * ‖w * ((F a_1 + middleRanges a b B (A a_1)) * C.value a b B (A a_1))‖ - κ * ‖w * F a_1‖ ^ 2 ∂μ ≤ …
  refine integral_mono hasMean hasMean fun x => ?_
  --> x : X
  --> ⊢ ε * ‖w * ((F x + middleRanges a b B (A x)) * C.value a b B (A x))‖ - κ * ‖w * F x‖ ^ 2 ≤ C.burden α β a b B (A x)
  simp only [burden, norm_mul]
  --> ⊢ ε * (‖w‖ * (‖F x + middleRanges a b B (A x)‖ * ‖C.value a b B (A x)‖)) - κ * (‖w‖ * ‖F x‖) ^ 2 ≤ α * ‖C.value a b B (A x)‖ ^ 2 + β * (‖C.value a b B (A x)‖ * ‖middleRanges a b B (A x)‖)
  grw [norm_add_le, hα, ← hβ]
  --> ⊢ ε * (‖w‖ * ((‖F x‖ + ‖middleRanges a b B (A x)‖) * ‖C.value a b B (A x)‖)) - κ * (‖w‖ * ‖F x‖) ^ 2 ≤ ε ^ 2 / (4 * κ) * ‖C.value a b B (A x)‖ ^ 2 + ε * ‖w‖ * …
  field_simp
  --> ⊢ ‖w‖ * κ * (ε * … * ‖C.value a b B (A x)‖ - ‖w‖ * ‖F x‖ ^ 2 * κ) * 4 ≤ ε * ‖C.value a b B (A x)‖ * (ε * ‖C.value a b B (A x)‖ + ‖w‖ * ‖middleRanges a b B (A x)‖ * κ * 4)
  linarith [sq_nonneg (ε * ‖C.value a b B (A x)‖ - 2 * κ * (‖w‖ * ‖F x‖))]

/-- If `F` continues the table to complex angles of the first axis, then it gives a continuation of
the whole integrand. -/
theorem continues (H : HasFans) (ha : a < shell_count) (hb : b < shell_count) {m : Dir}
    {F : ℂ → ℂ → ℂ} (h : Continues (∑ l ∈ range (grid_degrees a), degreePart a b r l · m) F) :
    letI B := centred (shell_length b • m)
    Continues (tableTerm Γ a b r · m) fun θ φ =>
      (F θ φ + middleRanges a b B (rod a r (axis θ φ))) * C.value a b B (rod a r (axis θ φ)) := by
  have d := C.entire a b (centred (shell_length b • m))
  --> d : Differentiable ℂ (C.value a b (centred (shell_length b • ↑m)))
  refine ⟨(h.entire.fun_add (by fun_prop)).fun_mul (d.fun_comp (by fun_prop)), fun θ φ => ?_⟩
  --> θ φ : ℝ
  --> ⊢ (F ↑θ ↑φ + middleRanges a b (centred (shell_length b • ↑m)) (rod a (↑r) (axis ↑θ ↑φ))) * C.value a b (centred (shell_length b • ↑m)) (rod a (↑r) (axis ↑θ ↑φ)) = tableTerm Γ a b r (polarDir θ φ) m
  rw [H.tableTerm_eq ha hb C, h.eq, axis_ofReal, WaveTable.field_eq_sum, degrees, sum_product]
  rfl

end Continuation

/-- The errors of those rings of the fan `f` that need fewer than `T` azimuths. -/
def turnErrors (f T : ℕ) (F : Dir → ℂ) : ℝ :=
  ∑ i ∈ range (fanTilts f).size, (fanTilts f).share i *
    if grid_ring_turns f i < T then turnError (grid_ring_turns f i) ((fanTilts f).angle i) F else 0

/-- The errors that we charge to the first axis of `T`, whose fan is `f`. They are that of its tilt,
and those of the rings on which it needs fewer azimuths than the other axis. Side 1 also takes the
ties. -/
def sideErrors (f g side : ℕ) (T : Dir → Dir → ℂ) : ℝ :=
  overTilts g side (fun θ => tiltError (fanTilts f) (T · (polarDir θ 0))) +
    ∑ j ∈ range (fanTilts g).size, (fanTilts g).share j *
      turnErrors f (grid_ring_turns g j + side) (T · (polarDir ((fanTilts g).angle j) 0))

/-- The spot for the tilt of the fan `f`, with the height `c` and the balance `κ`. -/
abbrev tiltSpot (c f g side : ℕ) (κ : ℝ) : Spot :=
  ⟨c, f, 2, g, side, side, grid_fan_defect f c ^ 2 / (2 * π * κ), grid_fan_defect f c⟩

/-- The tilts of shell `a` may rise to the height `c`. -/
structure MayLift (a c : ℕ) : Prop where
  lt : c < strip_heights
  pos : 0 < strip_height c
  le : strip_height c ≤ strip_height (grid_lift a)

/-- The spot for the azimuths of the fan `f`, with the balance `κ`. -/
abbrev turnSpot (f g side : ℕ) (κ : ℝ) : Spot :=
  ⟨grid_lift (grid_fan_shell f), f, 3, g, 1, side, grid_trace f / (4 * κ), 1⟩

namespace HasFans

variable (H : HasFans) (hf : f < grid_fans)
include H hf

theorem slant_eq (r : ℝ) (c : ℕ) :
    letI a := grid_fan_shell f
    (r : ℂ).im = 0 ∧ shell_length a / 2 * grid_slant a c = strip_height c := by
  have := (H.charges.length _ (H.shell f hf).1).1
  --> this : 0 < shell_length (grid_fan_shell f)
  simp [grid_slant, field]

variable (hg : g < grid_fans) (lt : side < 2) (hκ : 0 < κ)
include hg lt hκ

theorem spots (hc : MayLift (grid_fan_shell f) c) :
    (tiltSpot c f g side κ).IsProper ∧ (turnSpot f g side κ).IsProper :=
  have := H.trace_pos hf
  ⟨⟨hf, hg, hc.lt, by simp [lt], by positivity, fan_defect_nonneg (H.slant_pos hf hc.pos)⟩,
    hf, hg, (H.shell f hf).2.2, by simp, by positivity, zero_le_one⟩

variable (hc : MayLift (grid_fan_shell f) c) (C : Continuation Γ) (re : r ∈ cell (1 / 256) l)
include hc C re

/-- The mean burden at a complex tilt and at its conjugate. Negative tilts give the same rings. -/
theorem tiltRings_le {σ i : ℕ} {t : ℝ} {z : ℂ} (other : InRing g side τ j (cos θ) (sin θ))
    (zone : InZone grid_cells σ i t) (ht : z.re = t ∨ z.re = -t)
    (im : |z.im| = arsinh (grid_slant (grid_fan_shell f) c)) :
    letI S := tiltSpot c f g side κ
    letI F (p) := C.burden (S.square * S.factor 2 i) (S.product * S.factor 1 i) S.first S.second
      (centred (shell_length S.second • polarDir θ 0)) (rod S.first r p)
    (∫ φ, F (axis z φ) ∂𝕋 + ∫ φ, F (axis (star z) φ) ∂𝕋) / 2 ≤ S.size l τ j σ i := by
  have ring {z : ℂ} (e : z.re = t) (im) := (H.spots hf hg lt hκ hc).1.ring_le H C
    (H.slant_eq hf r c) re (zone.inRing f 2) other (p := (axis z ·)) (e ▸ onRing_tilt im)
  simp only [← axis_star, show ∀ x : ℝ, star (x : ℂ) = x from Complex.conj_ofReal] at ring
  obtain e | e := ht
  --> e : z.re = t
  · exact ring e im
  --> e : z.re = -t
  · have := @ring (-z) (by simp [e]) (by simpa)
    rwa [star_neg, mean_axis_neg fun p => C.burden _ _ _ _ _ (rod _ _ p),
      mean_axis_neg fun p => C.burden _ _ _ _ _ (rod _ _ p)] at this

/-- The error of the tilt, if the other dipole lies on ring `j`. -/
theorem tiltError_le (other : InRing g side τ j (cos θ) (sin θ)) :
    letI a := grid_fan_shell f; letI b := grid_fan_shell g
    tiltError (fanTilts f) (tableTerm Γ a b r · (polarDir θ 0)) - κ * axisLoad a b r θ ≤
      overRings f 2 ((tiltSpot c f g side κ).size l τ j) := by
  have slant := H.slant_pos hf hc.pos
  --> slant : 0 < grid_slant (grid_fan_shell f) c
  have defect := fan_defect_nonneg slant
  --> defect : 0 ≤ grid_fan_defect f c
  have length := (H.charges.length _ (H.shell f hf).1).1
  --> length : 0 < shell_length (grid_fan_shell f)
  have cT := H.continuous_tableTerm (H.shell f hf).1 (H.shell g hg).1 C r
  --> cT : Continuous fun p => tableTerm Γ (grid_fan_shell f) (grid_fan_shell g) r p.1 p.2
  set a := grid_fan_shell f
  --> ⊢ (tiltError (fanTilts f) fun x => tableTerm Γ a (grid_fan_shell g) r x (polarDir θ 0)) - κ * axisLoad a (grid_fan_shell g) r θ ≤ …
  set b := grid_fan_shell g
  --> ⊢ (tiltError (fanTilts f) fun x => tableTerm Γ a b r x (polarDir θ 0)) - κ * axisLoad a b r θ ≤ …
  have pos := arsinh_pos_iff.2 slant
  --> pos : 0 < arsinh (grid_slant a c)
  obtain ⟨F, cont, norm⟩ := exists_tilt_le (degreePart_mem a b r (polarDir θ 0)) (grid_degrees a)
    (η := grid_eta a) pos.le (arsinh_le_arsinh.2 (div_le_div_of_nonneg_right hc.le (by positivity)))
  --> F : ℂ → ℂ → ℂ
  --> cont : Continues (fun x => ∑ l ∈ range (grid_degrees a), degreePart a b r l x (polarDir θ 0)) F
  --> norm : ∫ (z : ℂ), ∫ (φ : ℝ), ‖Complex.sin z * F z ↑φ‖ ^ 2 ∂𝕋 ∂edgeMeasure (arsinh (grid_slant a c)) ≤ 2 / π * ∑ l ∈ range (grid_degrees a), swell (grid_eta a) (l + 1) * ∫ (n : Dir), ‖degreePart a b r l n (polarDir θ 0)‖ ^ 2 ∂𝕊
  have whole := C.continues H (H.shell f hf).1 (H.shell g hg).1 cont
  have cF := cont.entire.continuous
  --> cF : Continuous fun p => F p.1 p.2
  rw [← axisLoad, ← inv_mul_le_iff₀ (by positivity), inv_div] at norm
  --> norm : π / 2 * … ≤ axisLoad a b r θ
  grw [whole.tiltError_le hasMean (H.isProper hf) pos, ← norm, ← mul_assoc, ← integral_const_mul,
    ← integral_const_mul, ← integral_sub hasMean hasMean, ← grid_defect_eq, mean_edge_conj]
  refine mean_turn_le H.cells_pos fun σ i t zone => ?_
  -- The zone also bounds the complex sine.
  --> σ i : ℕ;  t : ℝ;  zone : InZone (grid_rings f 2) σ i t  ⊢ (long)
  have split {z : ℂ} (e : cos z.re = cos t ∧ |z.im| = arsinh (grid_slant a c)) :=
    C.mean_split_le (μ := 𝕋) (a := a) (b := b) (B := centred (shell_length b • polarDir θ 0))
      (A := fun φ => rod a r (axis z φ)) (F z ·) (α := (tiltSpot c f g side κ).square * 1)
      (mul_pos hκ pi_div_two_pos) defect
      (by ring) (mul_le_mul_of_nonneg_left (zone.norm_sin_le e.1 e.2) defect)
  constructor <;>
    refine le_trans (div_le_div_of_nonneg_right (add_le_add (split ?_) (split ?_)) zero_le_two)
      (H.tiltRings_le hf hg lt hκ hc C re other zone ?_ ?_) <;> simp [a, slant.le]

/-- The errors of the azimuths, if the other dipole lies on ring `j`. -/
theorem turnErrors_le (hs : IsSymmetric Γ) (other : InRing g 1 τ j (cos θ) (sin θ)) :
    letI a := grid_fan_shell f; letI b := grid_fan_shell g; letI S := turnSpot f g side κ
    turnErrors f (grid_fan_turns g j + side) (tableTerm Γ a b r · (polarDir θ 0)) -
        κ * axisLoad a b r θ ≤
      overRings f 3 fun σ i => S.charged i j (S.size l τ j σ i) := by
  obtain ⟨F, cont, norm⟩ :=
    exists_turn_le (degreePart_mem (grid_fan_shell f) (grid_fan_shell g) r (polarDir θ 0))
      (H.isProper hf) (H.trace_le hf)
  --> F : ℂ → ℂ → ℂ
  --> cont : Continues (fun x => ∑ l ∈ range (grid_degrees (grid_fan_shell f)), degreePart (grid_fan_shell f) (grid_fan_shell g) r l x (polarDir θ 0)) F
  --> norm : ∑ i ∈ range (fanTilts f).size, (fanTilts f).share i * ∫ (z : ℂ), ‖F (↑((fanTilts f).angle i)) z‖ ^ 2 ∂edgeMeasure (grid_fan_twist f i) ≤ grid_trace f * ∑ l ∈ range (grid_degrees (grid_fan_shell f)), swell (grid_eta (grid_fan_shell f)) (l + 1) * ∫ (n : Dir), ‖degreePart (grid_fan_shell f) (grid_fan_shell g) r l n (polarDir θ 0)‖ ^ 2 ∂𝕊
  have whole := C.continues H (H.shell f hf).1 (H.shell g hg).1 cont
  have cF := cont.entire.continuous
  --> cF : Continuous fun p => F p.1 p.2
  have trace := H.trace_pos hf
  --> trace : 0 < grid_trace f
  rw [← axisLoad, ← inv_mul_le_iff₀ trace] at norm
  --> norm : (grid_trace f)⁻¹ * … ≤ axisLoad (grid_fan_shell f) (grid_fan_shell g) r θ
  grw [← norm, ← mul_assoc, mul_sum, turnErrors, ← sum_sub_distrib]
  --> ⊢ ∑ x ∈ range (fanTilts f).size, (((fanTilts f).share x * if grid_ring_turns f x < grid_fan_turns g j + side then turnError (grid_ring_turns f x) ((fanTilts f).angle x) … else 0) - κ * (grid_trace f)⁻¹ * ((fanTilts f).share x * ∫ (z : ℂ), ‖F (↑((fanTilts f).angle x)) z‖ ^ 2 ∂edgeMeasure (grid_fan_twist f x))) ≤ …
  simp only [mul_left_comm (κ * _), ← mul_sub]
  --> ⊢ ∑ x ∈ range (fanTilts f).size, (fanTilts f).share x * ((if … then … else 0) - κ * (grid_trace f)⁻¹ * …) ≤ …
  refine H.sum_nodes_le hf fun i hi => ?_
  --> i : ℕ;  hi : i < (fanTilts f).size
  --> ⊢ (if grid_ring_turns f i < grid_fan_turns g j + side then turnError (grid_ring_turns f i) ((fanTilts f).angle i) … else 0) - κ * (grid_trace f)⁻¹ * ∫ (z : ℂ), ‖F (↑((fanTilts f).angle i)) z‖ ^ 2 ∂edgeMeasure (grid_fan_twist f i) ≤ (turnSpot f g side κ).charged (i % grid_tilts (grid_fan_rule f)) j ((turnSpot f g side κ).size l τ j (i / grid_tilts (grid_fan_rule f)) (i % grid_tilts (grid_fan_rule f)))
  simp only [Spot.charged, true_and, ← not_lt (b := _ + side), ite_not, ← grid_ring_turns.eq_1]
  --> ⊢ … ≤ if grid_ring_turns f i < grid_fan_turns g j + side then (turnSpot f g side κ).size l τ j (i / grid_tilts (grid_fan_rule f)) (i % grid_tilts (grid_fan_rule f)) else 0
  split
  swap
  --> h✝ : ¬grid_ring_turns f i < grid_fan_turns g j + side
  --> ⊢ 0 - κ * (grid_trace f)⁻¹ * ∫ (z : ℂ), ‖F (↑((fanTilts f).angle i)) z‖ ^ 2 ∂edgeMeasure (grid_fan_twist f i) ≤ 0
  · exact sub_nonpos.2 (by positivity)
  -- A ring that is charged pays for its two edges.
  --> h✝ : grid_ring_turns f i < grid_fan_turns g j + side
  --> ⊢ (turnError (grid_ring_turns f i) ((fanTilts f).angle i) …) - … ≤ …
  have pos := H.twist_pos hf hi
  --> pos : 0 < grid_fan_twist f i
  have ring := (H.spots hf hg lt hκ hc).2.ring_le H C (H.slant_eq hf r _) re
    (H.inRing_node (kind := 3) hf hi) other
    (p := fun φ => axis ((fanTilts f).angle i) (φ + grid_fan_twist f i * I)) fun φ => by
      --> φ : ℝ
      --> ⊢ OnRing (turnSpot f g side κ).kind (grid_slant (grid_fan_shell f) (turnSpot f g side κ).lift) (cos ((fanTilts (turnSpot f g side κ).f).angle i)) (sin ((fanTilts (turnSpot f g side κ).f).angle i)) φ (axis (↑((fanTilts f).angle i)) (↑φ + ↑(grid_fan_twist f i) * I))
      have := onRing_turn (z := φ + grid_fan_twist f i * I) ((H.isProper hf).sin_pos hi)
        (by simp; /-> ⊢ |grid_fan_twist f i| = arsinh (?m.289 / sin ((fanTilts f).angle i)) -/ exact abs_of_pos pos)
      --> this : OnRing 3 (grid_fan_slant f) (cos ((fanTilts f).angle i)) (sin ((fanTilts f).angle i)) (↑φ + ↑(grid_fan_twist f i) * I).re (axis (↑((fanTilts f).angle i)) (↑φ + ↑(grid_fan_twist f i) * I))
      rwa [show (φ + grid_fan_twist f i * I).re = φ by simp] at this
  have split := C.mean_split_le (μ := edgeMeasure (grid_fan_twist f i)) (w := 1)
    (A := fun z => rod (grid_fan_shell f) r (axis ((fanTilts f).angle i) z))
    (F ((fanTilts f).angle i)) (a := grid_fan_shell f) (b := grid_fan_shell g)
    (B := centred (shell_length (grid_fan_shell g) • polarDir θ 0))
    (α := grid_trace f / (4 * κ) * turnDefect (grid_ring_turns f i) (grid_fan_twist f i) ^ 2)
    (mul_pos hκ (inv_pos.2 trace)) (turnDefect_nonneg (grid_ring_turns f i) pos) (by field) le_rfl
  simp only [one_mul] at split
  grw [whole.turnError_le ((isAxial_tableTerm hs).even _ _) ((H.rule f hf).2.2 i hi) pos, split,
    ← ring, mean_edge]
  simp [← axis_star, grid_ring_factor, grid_ring_defect, Nat.mod_lt _ (Nat.pos_of_lt_mul_left hi),
    twist_mod, grid_turn_defect_eq, grid_ring_turns]

/-- **The errors of one side**, with any two balances. -/
theorem sideErrors_le (hs : IsSymmetric Γ) (pos : 0 < grid_crowding)
    {κ' : ℝ} (hκ' : 0 < κ') (fee : ℝ) :
    letI a := grid_fan_shell f; letI b := grid_fan_shell g
    sideErrors f g side (tableTerm Γ a b r) ≤
      (κ + κ') * load a b r + grid_side_error fee c l f g side κ κ' := by
  set a := grid_fan_shell f
  --> ⊢ sideErrors f g side (tableTerm Γ a (grid_fan_shell g) r) ≤ (κ + κ') * load a (grid_fan_shell g) r + …
  set b := grid_fan_shell g
  --> ⊢ sideErrors f g side (tableTerm Γ a b r) ≤ (κ + κ') * load a b r + grid_side_error fee c l f g side κ κ'
  have crowd := one_pos.trans_le (H.one_le_crowd pos hg)
  --> crowd : 0 < grid_crowd g
  have share {side κ} (lt : side < 2) (hκ : 0 < κ) :
      κ / grid_crowd g ^ side * overTilts g side (axisLoad a b r) ≤ κ * load a b r := by
    grw [H.overTilts_load pos hg lt]; /-> ⊢ κ / grid_crowd g ^ side * (grid_crowd g ^ side * load a (grid_fan_shell g) r) ≤ κ * load a b r -/ exact le_of_eq (by field)
  have nodes {F : ℕ → ℝ} {κ} : ∑ j ∈ range (fanTilts g).size, (fanTilts g).share j * F j -
        κ * overTilts g 1 (axisLoad a b r) =
      ∑ j ∈ range (fanTilts g).size,
        (fanTilts g).share j * (F j - κ * axisLoad a b r ((fanTilts g).angle j)) := by
    simp [overTilts, mul_sum, mul_left_comm κ, mul_sub]
  have boxes {S : Spot} (hS : S.IsProper) := hS.sum_mean_le H fee l.le_succ
  -- The tilt and the azimuths each pay their share of the load.
  --> boxes : ∀ {S : Spot}, S.IsProper → ∑ l ∈ Ico l l.succ, S.mean l ≤ grid_mean fee S.lift S.f S.kind S.g S.other S.tie S.square S.product l l.succ
  simp only [sideErrors, grid_side_error, Nat.Ico_succ_singleton, sum_singleton] at boxes ⊢
  --> boxes : ∀ {S : Spot}, S.IsProper → S.mean l ≤ …  ⊢ (long)
  grw [add_mul, add_add_add_comm, ← share lt hκ, ← share one_lt_two hκ', pow_one]
  refine add_le_add
    (sub_le_iff_le_add'.1 (le_trans ?_ (boxes (H.spots hf hg lt (by positivity) hc).1)))
    (sub_le_iff_le_add'.1 (le_trans ?_ (boxes (H.spots hf hg lt (by positivity) hc).2)))
  --> ⊢ (overTilts g side fun θ => tiltError (fanTilts f) fun x => tableTerm Γ a b r x (polarDir θ 0)) - κ / grid_crowd g ^ side * overTilts g side (axisLoad a b r) ≤ (tiltSpot c f g side (κ / grid_crowd g ^ side)).mean l
  · interval_cases side
    --> lt : 0 < 2
    --> ⊢ (overTilts g 0 …) - κ / grid_crowd g ^ 0 * overTilts g 0 (axisLoad a b r) ≤ (tiltSpot c f g 0 (κ / grid_crowd g ^ 0)).mean l
    · have cT := H.continuous_tableTerm (H.shell f hf).1 (H.shell g hg).1 C r
      --> cT : Continuous fun p => tableTerm Γ (grid_fan_shell f) (grid_fan_shell g) r p.1 p.2
      have : Continuous fun θ => tiltError (fanTilts f) (tableTerm Γ a b r · (polarDir θ 0)) := by
        unfold tiltError; /-> ⊢ Continuous fun θ => ‖∫ (n : Dir), (fun x => tableTerm Γ a b r x (polarDir θ 0)) n ∂𝕊 - ∑ i ∈ range (fanTilts f).size, ↑((fanTilts f).share i) * ∫ (φ : ℝ), (fun x => tableTerm Γ a b r x (polarDir θ 0)) (polarDir ((fanTilts f).angle i) φ) ∂𝕋‖ -/ fun_prop
      have cL : Continuous (axisLoad a b r) := by unfold axisLoad; /-> ⊢ Continuous fun θ => ∑ l ∈ range (grid_degrees a), swell (grid_eta a) (l + 1) * ∫ (n : Dir), ‖degreePart a b r l n (polarDir θ 0)‖ ^ 2 ∂𝕊 -/ fun_prop
      simp only [overTilts, ↓reduceIte]
      --> ⊢ ∫ (c : ℝ), tiltError (fanTilts f) fun x => tableTerm Γ a b r x (polarDir (arccos c) 0) ∂heightMeasure - κ / grid_crowd g ^ 0 * ∫ (c : ℝ), axisLoad a b r (arccos c) ∂heightMeasure ≤ …
      rw [← integral_const_mul, ← integral_sub (hasMean (this.comp' continuous_arccos)) hasMean]
      --> ⊢ ∫ (a_1 : ℝ), (tiltError (fanTilts f) fun x => tableTerm Γ a b r x (polarDir (arccos a_1) 0)) - κ / grid_crowd g ^ 0 * axisLoad a b r (arccos a_1) ∂heightMeasure ≤ …
      exact mean_height_le H.cells_pos
        (fun τ j θ zone => H.tiltError_le (τ := τ) (j := j) (θ := θ) hf hg lt
          (div_pos hκ (pow_pos crowd 0)) hc C re (zone.inRing g 0)) (this.sub (by fun_prop))
    --> lt : 1 < 2
    --> ⊢ (overTilts g 1 …) - κ / grid_crowd g ^ 1 * overTilts g 1 (axisLoad a b r) ≤ (tiltSpot c f g 1 (κ / grid_crowd g ^ 1)).mean l
    · exact nodes.trans_le <| H.sum_nodes_le hg fun j hj =>
        H.tiltError_le hf hg lt (by positivity) hc C re (H.inRing_node hg hj)
  --> ⊢ (∑ j ∈ range (fanTilts g).size, (fanTilts g).share j * turnErrors f (grid_ring_turns g j + side) fun x => tableTerm Γ a b r x (polarDir ((fanTilts g).angle j) 0)) - κ' / grid_crowd g * overTilts g 1 (axisLoad a b r) ≤ (turnSpot f g side (κ' / grid_crowd g)).mean l
  · exact nodes.trans_le <| H.sum_nodes_le hg fun j hj =>
      H.turnErrors_le hf hg lt (by positivity) hc C re hs (H.inRing_node hg hj)

end HasFans

end Jellium.Sharp.Grid

end

end Jellium.Upper.Sharp.Quadrature.Side

section Jellium.Upper.Sharp.Quadrature.Angles

/-!
# The errors of all the angles of a job

The distance is already discrete. Each block pays for its two sides, and Plancherel's theorem sums
their loads.

Pair `p` of shells has the job `2 p` at the middles, whose block `i` has its distance in the middle
of cell `i`. A *side* is one of the two dipoles, and its *load* is a weighted mean square of the
energy at that distance (`Side.lean`).

## Main statements

* `HasMiddles.onSphere_le`: the error of one block.
* `HasMiddles.overSpheres_le`: that of the whole job.
-/

open MeasureTheory Finset Real Numerics Jellium.Math Jellium.Kick Jellium.Growth Jellium.Dipoles
open scoped Shortcuts ComplexConjugate

noncomputable section

namespace Jellium.Sharp.Grid

/-- The assertions of `Middles.py`, and all that comes before them. -/
structure HasMiddles : Prop extends HasFans where
  crowding_pos : 0 < grid_crowding
  shells : ∀ job < grid_jobs, ∀ side < 2, grid_shell job side < shell_count
  /-- The taper leaves some area up to the end of the grid. In the strip, the window is at most 1,
  and falls fast enough beyond that end. -/
  ends : ∀ p < grid_pairs, 0 < grid_stride (2 * p) ∧ (move_step / 2 * grid_end (2 * p)) ^ 2 < 24 ∧
    grid_shift (2 * p) ≤ π * grid_width (2 * p) ∧ 0 ≤ grid_depth (2 * p) ∧
    2 * grid_width (2 * p) ≤ grid_fall (2 * p) (grid_shift (2 * p))
  balance : ∀ p < grid_pairs, ∀ term < 5, 0 < grid_balance (2 * p) term
  /-- The heights for the distance and for the tilts are in the list, and positive. -/
  lifts : ∀ job < grid_jobs,
    grid_radial_lift job < strip_heights ∧ 0 < strip_height (grid_radial_lift job) ∧
    ∀ i < grid_blocks job, ∀ side < 2,
      grid_block_lift job i side < strip_heights ∧ 0 < strip_height (grid_block_lift job i side)
  /-- No tilt rises above the height to which the swells of its shell belong. -/
  below : ∀ p < grid_pairs, ∀ i < grid_blocks (2 * p), ∀ side < 2,
    strip_height (grid_block_lift (2 * p) i side) ≤
      strip_height (grid_lift (grid_shell (2 * p) side))
  fans : ∀ p < grid_pairs, ∀ i < grid_blocks (2 * p), ∀ side < 2,
    grid_fan (2 * p) i side < grid_fans ∧
    grid_fan_shell (grid_fan (2 * p) i side) = grid_shell (2 * p) side
  /-- The even jobs are those at the middles, and their distances form a midpoint rule. -/
  radii : ∀ p < grid_pairs, grid_at_ends (2 * p) = 0 ∧
    ∀ i < grid_blocks (2 * p),
      grid_radius (grid_distance (2 * p) i) = sharp_mid (grid_step (2 * p)) i

/-- The mean of the soft integrand over both axes, at the distance `r`. -/
def softMean (Γ : Dipole → Dipole → ℂ) (a b : ℕ) (r : ℝ) :
    ℝ := (∫ p, softTerm Γ a b r p.1 p.2 ∂𝕊²).re

/-- What a job integrates over the distance `r`: the mean soft integrand, times the area and the
window. -/
def onSphere (Γ : Dipole → Dipole → ℂ) (job : ℕ) (r : ℝ) : ℝ :=
  4 * π * r ^ 2 * grid_window job r * softMean Γ (grid_shell job 0) (grid_shell job 1) r

/-- The midpoint rule for the distance, while the angles are still continuous. -/
def overSpheres (Γ : Dipole → Dipole → ℂ) (job : ℕ) : ℝ :=
  grid_step job * ∑ i ∈ range (grid_blocks job), onSphere Γ job (midNode (grid_step job) i)

variable {Γ : Dipole → Dipole → ℂ} {a b f g p i side : ℕ} {r : ℝ}

/-- The error of a block's grid is at most those of its two sides, where `T'` has the axes
exchanged. Each ring is charged to the side that needs fewer azimuths. -/
theorem norm_sub_le_sideErrors {T T' : Dir → Dir → ℂ} (hf : (fanTilts f).IsProper)
    (hg : (fanTilts g).IsProper) (h : IsAxial T) (hT : Continuous fun p : Dir × Dir => T p.1 p.2)
    (e : ∀ n m, T' n m = conj (T m n)) :
    ‖∫ p, T p.1 p.2 ∂𝕊² - globeSum
        ⟨fanTilts f, fanTilts g, fun i j => min (grid_ring_turns f i) (grid_ring_turns g j)⟩ T‖ ≤
      sideErrors f g 0 T + sideErrors g f 1 T' := by
  have tilt (t m) : tiltError t (T' · m) = tiltError t (T m) := by
    rw [tiltError, ← Complex.norm_conj]; /-> ⊢ ‖(starRingEnd ℂ) (∫ (n : Dir), T' n m ∂𝕊 - ∑ i ∈ range t.size, ↑(t.share i) * ∫ (φ : ℝ), T' (polarDir (t.angle i) φ) m ∂𝕋)‖ = tiltError t (T m) -/ simp [e, integral_conj, tiltError]
  have turn (n θ m) : turnError n θ (T' · m) = turnError n θ (T m) := by
    rw [turnError, ← Complex.norm_conj]; /-> ⊢ ‖(starRingEnd ℂ) (∫ (φ : ℝ), T' (polarDir θ φ) m ∂𝕋 - ringSum n θ fun x => T' x m)‖ = turnError n θ (T m) -/ simp [e, integral_conj, turnError, ringSum]
  have pass (n θ θ') : turnError n θ (T · (polarDir θ' 0)) = turnError n θ' (T (polarDir θ 0)) := by
    simp only [turnError, ringSum, h.pass]
  refine (norm_sub_globeSum_le hf hg h hT).trans_eq ?_
  simp only [sideErrors, overTilts, turnErrors, one_ne_zero, ↓reduceIte, tilt, turn, pass,
    add_assoc, mul_add, mul_sum, add_right_inj]
  rw [sum_comm, ← sum_add_distrib, ← sum_add_distrib]
  refine sum_congr rfl fun i _ => ?_
  --> i : ℕ;  x✝ : i ∈ range (fanTilts f).size  ⊢ (long)
  rw [add_left_comm, ← sum_add_distrib]
  congr! 2 with j
  --> j : ℕ;  a✝ : j ∈ range (fanTilts g).size  ⊢ (long)
  obtain l | l := lt_or_ge (grid_ring_turns f i) (grid_ring_turns g j)
  --> l : grid_ring_turns f i < grid_ring_turns g j  ⊢ (long)
  · simp [l, l.le, l.not_ge, mul_left_comm]
  --> l : grid_ring_turns g j ≤ grid_ring_turns f i  ⊢ (long)
  · simp [l, l.not_gt]

theorem load_nonneg (pos : 0 < grid_crowding) : 0 ≤ load a b r := by
  simp only [load, grid_swell_eq, swell, WaveTable.meanSq]; /-> ⊢ 0 ≤ ∑ x ∈ degrees a b, cosh (2 * grid_eta a * ↑(x.1 + 1)) * ((1 + grid_crowding * cosh (2 * grid_eta b * ↑(x.2 + 1))) * ∫ (p : Dir × Dir), ‖(shellTable a b).field {x} ↑r ↑p.1 ↑p.2‖ ^ 2 ∂𝕊.prod 𝕊) -/ positivity

theorem job_lt (hp : p < grid_pairs) : 2 * p < grid_jobs ∧ 2 * p + 1 < grid_jobs := by
  rw [grid_pairs] at hp; /-> hp : p < grid_jobs / 2 -/ omega

theorem end_nonneg (job : ℕ) : 0 ≤ grid_end job := by unfold grid_end grid_step; /-> ⊢ 0 ≤ ↑(grid_stride job) / 128 * ↑(grid_blocks job) -/ positivity

namespace HasMiddles

variable (H : HasMiddles) (hp : p < grid_pairs)
include H hp

theorem shell_lt (side : ℕ) (h : side < 2 := by omega) : grid_shell (2 * p) side < shell_count :=
  H.shells _ (job_lt hp).1 side h

theorem step_pos : 0 < grid_step (2 * p) := div_pos (mod_cast (H.ends p hp).1) (by norm_num)

theorem lift_lt : grid_radial_lift (2 * p) < strip_heights := (H.lifts _ (job_lt hp).1).1

theorem shift_pos : 0 < grid_shift (2 * p) := (H.lifts _ (job_lt hp).1).2.1

section Block

variable (hi : i < grid_blocks (2 * p))
include hi

theorem border_mem : grid_border (2 * p) i ∈ Set.Icc 0 (grid_end (2 * p)) :=
  have pos := (H.step_pos hp).le
  ⟨mul_nonneg pos (Nat.cast_nonneg _), mul_le_mul_of_nonneg_left (mod_cast hi) pos⟩

/-- On each cell, the taper leaves the fraction `grid_fade` of the area. -/
theorem fade : 0 < grid_fade (2 * p) i ∧
    ∀ a b (z : ℂ), z.re ∈ cell (grid_step (2 * p)) i →
      4 * π * ‖z‖ ^ 2 * grid_fade (2 * p) i ≤ (shellTable a b).area z := by
  obtain ⟨h₀, le⟩ := H.border_mem hp hi
  --> h₀ : 0 ≤ grid_border (2 * p) i;  le : grid_border (2 * p) i ≤ grid_end (2 * p)
  have := H.step_pos hp
  --> this : 0 < grid_step (2 * p)
  have lt : (move_step / 2 * grid_border (2 * p) i) ^ 2 < 24 := by
    grw [← (H.ends p hp).2.1, mul_pow, mul_pow, le]
  exact ⟨pow_pos (by linarith) 4, fun a b z m =>
    WaveTable.le_area H.δ_pos ((abs_of_nonneg (le_trans (by positivity) m.1)).trans_le m.2) lt.le⟩

/-- What the table misses on a cell, at each point and in the mean. -/
theorem slip (C : Continuation Γ) (hΓ : IsCorrelation Γ) (m : r ∈ cell (grid_step (2 * p)) i) :
    letI S := softTerm Γ (grid_shell (2 * p) 0) (grid_shell (2 * p) 1) r
    letI T := tableTerm Γ (grid_shell (2 * p) 0) (grid_shell (2 * p) 1) r
    (∀ n m : Dir, ‖S n m - T n m‖ ≤ grid_slip (2 * p) i) ∧
    ‖∫ p, S p.1 p.2 ∂𝕊² - ∫ p, T p.1 p.2 ∂𝕊²‖ ≤ grid_slip (2 * p) i := by
  have := H.step_pos hp
  --> this : 0 < grid_step (2 * p)
  have le := H.norm_sub_tableTerm_le (H.shell_lt hp 0) (H.shell_lt hp 1) C (r := r)
    ⟨m.1.trans (le_abs_self r),
      (abs_of_nonneg (le_trans (by positivity) m.1)).trans_le (m.2.trans (H.border_mem hp hi).2)⟩
  --> le : ∀ (n m : Dir), ‖softTerm Γ (grid_shell (2 * p) 0) (grid_shell (2 * p) 1) r ↑n ↑m - tableTerm Γ (grid_shell (2 * p) 0) (grid_shell (2 * p) 1) r n m‖ ≤ grid_table_error (grid_shell (2 * p) 0) (grid_shell (2 * p) 1) (grid_end (2 * p)) * grid_real_beyond (grid_shell (2 * p) 0) (grid_shell (2 * p) 1) (grid_step (2 * p) * ↑i - (shell_length (grid_shell (2 * p) 0) + shell_length (grid_shell (2 * p) 1)) / 2)
  rw [← integral_sub (integrable_of_isBdd ((H.isBdd_softTerm hΓ).comp (r, ·)))
    (hasMean (H.continuous_tableTerm (H.shell_lt hp 0) (H.shell_lt hp 1) C r))]
  --> ⊢ … ∧ ‖∫ (a : Dir × Dir), softTerm Γ (grid_shell (2 * p) 0) (grid_shell (2 * p) 1) (r, a).1 ↑(r, a).2.1 ↑(r, a).2.2 - tableTerm Γ (grid_shell (2 * p) 0) (grid_shell (2 * p) 1) r a.1 a.2 ∂𝕊.prod 𝕊‖ ≤ grid_slip (2 * p) i
  exact ⟨le, norm_mean_le fun _ => le _ _⟩

/-- The sum of a block, in terms of its whole grid. -/
theorem re_globeSum_softTerm (hs : IsSymmetric Γ) :
    (globeSum (fullGlobe (2 * p) i) (softTerm Γ a b r · ·)).re =
      2 * (gridGlobe (2 * p) i).sum
        (middleTerm (Brake.shellSoft shell_core a b) Γ (shell_length a) (shell_length b) r) := by
  have fan (side h) := (H.fans p hp i hi side h).1
  --> fan : ∀ side < 2, grid_fan (2 * p) i side < grid_fans
  rw [re_globeSum (H.isProper (fan 0 two_pos)) (H.isProper (fan 1 one_lt_two))]
  --> ⊢ ((fullGlobe (2 * p) i).sum fun n m => (softTerm Γ a b r n m).re) = …
  refine sum_fullGlobe_two (fun side h => (H.rule _ (fan side h)).2.1) (fun U up n m => ?_)
    fun n m => ?_
  --> U : Space ≃ₗᵢ[ℝ] Space;  up : U ↑Dir.up = ↑Dir.up;  n m : Space
  --> ⊢ (softTerm Γ a b r (U n) (U m)).re = (softTerm Γ a b r n m).re
  · rw [eq_comm, softTerm, ← (H.brake.isPairKernel a b H.core_pos).map U, ← hs.isotropic _ _ U]
    --> ⊢ (Brake.shellSoft shell_core a b (U n) (U m) (U (r • ↑Dir.up)) * onShells Γ (shell_length a) (shell_length b) (U n, U m) (U (r • ↑Dir.up))).re = (softTerm Γ a b r (U n) (U m)).re
    simp only [U.map_smul, up, softTerm]
  --> n m : Space  ⊢ (softTerm Γ a b r (-n) (-m)).re = (softTerm Γ a b r n m).re
  · simp only [softTerm, (H.brake.isPairKernel a b H.core_pos).neg, hs.onShells_neg, ← map_mul,
      Complex.conj_re]

/-- **The error of one block.** -/
theorem onSphere_le (C : Continuation Γ) (hΓ : IsCorrelation Γ) (hs : IsSymmetric Γ)
    (hr : midNode (grid_step (2 * p)) i = r) :
    letI a := grid_shell (2 * p)
    onSphere Γ (2 * p) r ≤
      4 * π * r ^ 2 * grid_window (2 * p) r * (2 * (gridGlobe (2 * p) i).sum
          (middleTerm (jobSoft shell_core (2 * p)) Γ (shell_length (a 0)) (shell_length (a 1)) r)) +
        grid_block_error (2 * p) i +
        ∑ side ∈ range 2, (grid_balance (2 * p) side + grid_balance (2 * p) (2 + side)) *
          (4 * π * r ^ 2 * grid_fade (2 * p) i * load (a side) (a (1 - side)) r) := by
  have fan := H.fans p hp i hi
  --> fan : ∀ side < 2, grid_fan (2 * p) i side < grid_fans ∧ grid_fan_shell (grid_fan (2 * p) i side) = grid_shell (2 * p) side
  have rule (side h) := H.rules _ (H.rule _ (fan side h).1).1
  --> rule : ∀ side < 2, (∀ i_1 < grid_nodes (grid_fan_rule (grid_fan (2 * p) i side)), |grid_cosine (grid_fan_rule (grid_fan (2 * p) i side)) i_1| < 1 ∧ 0 ≤ grid_mass (grid_fan_rule (grid_fan (2 * p) i side)) i_1) ∧ ∑ i_1 ∈ range (grid_nodes (grid_fan_rule (grid_fan (2 * p) i side))), grid_mass (grid_fan_rule (grid_fan (2 * p) i side)) i_1 ≤ 1.001
  have window : 0 < grid_window (2 * p) r := exp_pos _
  have share (term h) := mul_pos (H.balance p hp term h) (div_pos (H.fade hp hi).1 window)
  --> share : ∀ term < 5, 0 < grid_balance (2 * p) term * (grid_fade (2 * p) i / grid_window (2 * p) r)
  have lift := (H.lifts _ (job_lt hp).1).2.2 i hi
  --> lift : ∀ side < 2, grid_block_lift (2 * p) i side < strip_heights ∧ 0 < strip_height (grid_block_lift (2 * p) i side)
  have sides (side) (h : side < 2) := H.sideErrors_le (r := r)
    (l := grid_stride (2 * p) * (2 * i + 1)) (fan side h).1 (fan (1 - side) (by omega)).1 h
    (share side (by omega))
    ⟨(lift side h).1, (lift side h).2, (fan side h).2 ▸ H.below p hp i hi side h⟩ C
    (by constructor <;> push_cast [← hr, midNode, grid_step] <;> linarith) hs H.crowding_pos
    (share (2 + side) (by omega))
    (grid_fee / (grid_volume (2 * p) * grid_step (2 * p) * (4 * π * r ^ 2 * grid_window (2 * p) r)))
  -- We pass to the table in the mean and in the sum, and compare those.
  obtain ⟨point, mean⟩ := H.slip hp hi C hΓ (hr ▸ midNode_mem_cell (H.step_pos hp) i)
  --> point : ∀ (n m : Dir), ‖softTerm Γ (grid_shell (2 * p) 0) (grid_shell (2 * p) 1) r ↑n ↑m - tableTerm Γ (grid_shell (2 * p) 0) (grid_shell (2 * p) 1) r n m‖ ≤ grid_slip (2 * p) i
  --> mean : ‖∫ (p_1 : Dir × Dir), softTerm Γ (grid_shell (2 * p) 0) (grid_shell (2 * p) 1) r ↑p_1.1 ↑p_1.2 ∂𝕊.prod 𝕊 - ∫ (p_1 : Dir × Dir), tableTerm Γ (grid_shell (2 * p) 0) (grid_shell (2 * p) 1) r p_1.1 p_1.2 ∂𝕊.prod 𝕊‖ ≤ grid_slip (2 * p) i
  have slip := (norm_nonneg _).trans mean
  --> slip : 0 ≤ grid_slip (2 * p) i
  have sum := norm_globeSum_sub_le (G := fullGlobe (2 * p) i) (rule 0 two_pos).1
    (rule 1 one_lt_two).1 (rule 0 two_pos).2 (rule 1 one_lt_two).2 point
  --> sum : ‖(globeSum (fullGlobe (2 * p) i) fun n m => softTerm Γ (grid_shell (2 * p) 0) (grid_shell (2 * p) 1) r ↑n ↑m) - globeSum (fullGlobe (2 * p) i) (tableTerm Γ (grid_shell (2 * p) 0) (grid_shell (2 * p) 1) r)‖ ≤ 1.001 * (1.001 * grid_slip (2 * p) i)
  have key := norm_sub_le_sideErrors (rule 0 two_pos).1 (rule 1 one_lt_two).1 (isAxial_tableTerm hs)
    (H.continuous_tableTerm (H.shell_lt hp 0) (H.shell_lt hp 1) C r) (tableTerm_comm hs)
  rw [show Globe.mk _ _ _ = fullGlobe (2 * p) i by
    simp [fullGlobe, grid_turns, (H.radii p hp).1, grid_rule, grid_ring_turns]] at key
  have both := add_le_add (sides 0 two_pos) (sides 1 one_lt_two)
  simp only [Nat.reduceSub, (fan 0 two_pos).2, (fan 1 one_lt_two).2] at both
  have re := (Complex.re_le_norm _).trans
    (norm_sub_le_of_le (norm_add_le_of_le mean (key.trans both)) sum)
  simp only [Complex.sub_re, Complex.add_re, H.re_globeSum_softTerm hp hi hs] at re
  simp only [onSphere, softMean, grid_block_error, sharp_mid_eq, hr, sum_range_succ, sum_range_zero,
    Nat.reduceSub]
  nth_rw 5 6 [← mul_div_cancel₀ (grid_fade _ _) window.ne']
  linear_combination 4 * π * r ^ 2 * grid_window (2 * p) r * (re + 0.007999 * slip)

end Block

/-- Plancherel's theorem for the loads. -/
theorem sum_load_le (a b : ℕ) :
    grid_step (2 * p) * ∑ i ∈ range (grid_blocks (2 * p)),
        4 * π * midNode (grid_step (2 * p)) i ^ 2 * grid_fade (2 * p) i *
          load a b (midNode (grid_step (2 * p)) i) ≤
      grid_load (2 * p) a b := by
  have step := H.step_pos hp
  --> step : 0 < grid_step (2 * p)
  have pos := H.crowding_pos
  --> pos : 0 < grid_crowding
  grw [sum_le_sum fun i hi => mul_le_mul_of_nonneg_right (le_of_eq_of_le (by simp)
    ((H.fade hp (mem_range.1 hi)).2 a b (midNode _ i) (midNode_mem_cell step i))) (load_nonneg pos)]
  --> ⊢ grid_step (2 * p) * ∑ i ∈ range (grid_blocks (2 * p)), (shellTable a b).area ↑(midNode (grid_step (2 * p)) i) * … ≤ grid_load (2 * p) a b
  simp only [load, grid_load, grid_power_eq, mul_sum, ← sum_add_distrib,
    sum_comm (t := degrees a b), grid_swell_eq, grid_surge, grid_cosh_eq, grid_alias,
    sharp_geometric_eq]
  refine sum_le_sum fun l _ => ?_
  --> l : ℕ × ℕ;  x✝ : l ∈ degrees a b  ⊢ (long)
  convert mul_le_mul_of_nonneg_left
      (WaveTable.sum_meanSq_le {l} (H.δ_pos (a := a) (b := b))
        (H.shift_pos hp) step (grid_blocks (2 * p)))
      (a := swell (grid_eta a) (l.1 + 1) * (1 + grid_crowding * swell (grid_eta b) (l.2 + 1)))
      (by unfold swell; positivity) using 1 <;>
    simp only [mul_sum, two_mul_δ, swell] <;> exact sum_congr rfl fun _ _ => by ring

/-- **The errors of the angles** lead from the midpoint rule for the distance to the sum of the
job. -/
theorem overSpheres_le (C : Continuation Γ) (hΓ : IsCorrelation Γ) (hs : IsSymmetric Γ)
    (pos : 0 ≤ grid_volume (2 * p)) :
    grid_volume (2 * p) * overSpheres Γ (2 * p) ≤
      jobSum Γ (2 * p) + grid_volume (2 * p) * grid_angles_error (2 * p) := by
  have step := H.step_pos hp
  --> step : 0 < grid_step (2 * p)
  grw [overSpheres, sum_le_sum fun i hi => H.onSphere_le hp (mem_range.1 hi) C hΓ hs rfl,
    sum_add_distrib, sum_add_distrib, add_assoc, mul_add, mul_add, mul_add, grid_angles_error,
    sum_comm]
  gcongr ?_ + _ * (_ + ?_) <;> rw [mul_sum]
  --> ⊢ grid_volume (2 * p) * ∑ i ∈ range (grid_blocks (2 * p)), grid_step (2 * p) * (4 * π * midNode (grid_step (2 * p)) i ^ 2 * grid_window (2 * p) (midNode (grid_step (2 * p)) i) * (2 * (gridGlobe (2 * p) i).sum (middleTerm (jobSoft shell_core (2 * p)) Γ (shell_length (grid_shell (2 * p) 0)) (shell_length (grid_shell (2 * p) 1)) (midNode (grid_step (2 * p)) i)))) ≤ jobSum Γ (2 * p)
  · simp only [jobSum, grid_weight, (H.radii p hp).1, ↓reduceIte, mul_sum]
    refine sum_le_sum fun i hi => ?_
    --> i : ℕ;  hi : i ∈ range (grid_blocks (2 * p))
    --> ⊢ grid_volume (2 * p) * (grid_step (2 * p) * …) ≤ grid_volume (2 * p) * (2 * (grid_step (2 * p) * (4 * π * grid_radius (grid_distance (2 * p) i) ^ 2 * grid_window (2 * p) (grid_radius (grid_distance (2 * p) i))))) * (gridGlobe (2 * p) i).sum (middleTerm (jobSoft shell_core (2 * p)) Γ (shell_length (grid_shell (2 * p) 0)) (shell_length (grid_shell (2 * p) 1)) (grid_radius (grid_distance (2 * p) i)))
    rw [(H.radii p hp).2 i (mem_range.1 hi), sharp_mid_eq]
    --> ⊢ … ≤ grid_volume (2 * p) * (2 * (grid_step (2 * p) * (4 * π * midNode (grid_step (2 * p)) i ^ 2 * grid_window (2 * p) (midNode (grid_step (2 * p)) i)))) * (gridGlobe (2 * p) i).sum (middleTerm (jobSoft shell_core (2 * p)) Γ … … (midNode (grid_step (2 * p)) i))
    exact le_of_eq (by ring)
  · refine sum_le_sum fun side h => ?_
    --> side : ℕ;  h : side ∈ range 2  ⊢ (long)
    rw [← mul_sum, mul_left_comm]
    exact mul_le_mul_of_nonneg_left (H.sum_load_le hp _ _)
      (add_pos (H.balance p hp _ (by grind)) (H.balance p hp _ (by grind))).le

end HasMiddles

end Jellium.Sharp.Grid

end

end Jellium.Upper.Sharp.Quadrature.Angles

section Jellium.Upper.Sharp.Quadrature.Distance

/-!
# The error of the distance

We shift the first dipole by an imaginary distance, while all angles are still continuous.

With the table for the energy, the mean of the integrand over both axes is an even and entire
function of the distance. So the rule of `Window.lean` applies. Within the grid, we split the
integrand into the square of the energy, which Plancherel's theorem integrates, and the burden,
which the boxes bound on *slices* of the width `1 / 256`. Beyond the grid, a crude bound will do.
Here the two *edges* are a complex distance and its conjugate.

## Main statement

* `HasMiddles.integral_onSphere_le`.
-/

open MeasureTheory Finset Real Numerics Jellium.Math Jellium.Kick Jellium.Growth Jellium.Dipoles
open scoped Shortcuts

noncomputable section

namespace Jellium.Sharp.Grid

variable {Γ : Dipole → Dipole → ℂ} {a b p i : ℕ} {z : ℂ} {κ τ : ℝ}

theorem grid_window_eq (job : ℕ) :
    grid_window job = window (grid_width job) (grid_depth job) (grid_end job) := by
  unfold grid_window; rw [grid_cosh_eq]; /-> ⊢ (fun r => rexp (-(4 * grid_depth job * rexp (-grid_end job / grid_width job)) * cosh (r / grid_width job))) = … -/ rfl

/-- The mean of the integrand over both axes, at a complex distance. -/
def Continuation.shifted (C : Continuation Γ) (a b : ℕ) (z : ℂ) : ℂ :=
  ∫ c,
    letI m := polarDir (arccos c) 0; letI B := centred (shell_length b • m)
    ∫ n, ((shellTable a b).field (degrees a b) z n m + middleRanges a b B (rod a z (ofSpace n))) *
      C.value a b B (rod a z (ofSpace n)) ∂𝕊 ∂heightMeasure

/-- The modulus of the mean integrand, averaged over a complex distance and its conjugate. -/
def Continuation.onEdges (C : Continuation Γ) (a b : ℕ) (z : ℂ) : ℝ :=
  2⁻¹ * (‖C.shifted a b z‖ + ‖C.shifted a b (star z)‖)

/-- The squared norm of the energy on the spheres of both edges, with the taper. -/
def edgeLoad (a b : ℕ) (z : ℂ) : ℝ :=
  letI load (z) := (shellTable a b).area z * (shellTable a b).meanSq (degrees a b) z
  2⁻¹ * (load z + load (star z))

/-- The real part of the mean over both axes is even, and extends to any strip. -/
theorem HasFans.strip_mean (H : HasFans) (C : Continuation Γ) (hs : IsSymmetric Γ)
    (ha : a < shell_count) (hb : b < shell_count) (hτ : 0 < τ) :
    letI M (r) := ∫ p, tableTerm Γ a b r p.1 p.2 ∂𝕊²
    (∀ r, M (-r) = M r) ∧ Strip τ (C.onEdges a b) fun r => (M r).re := by
  have cT := H.continuous_tableTerm ha hb C
  --> cT : ∀ (r : ℝ), Continuous fun p => tableTerm Γ a b r p.1 p.2
  have entire : Strip τ (‖C.shifted a b ·‖) fun r => ∫ p, tableTerm Γ a b r p.1 p.2 ∂𝕊² := by
    refine .of_entire (g := C.shifted a b) hτ ?_ (fun r => ?_) fun _ _ => le_rfl
    --> ⊢ Differentiable ℂ (C.shifted a b)
    · have := C.entire a b
      --> this : ∀ (B : Dipole), Differentiable ℂ (C.value a b B)
      exact differentiable_mean fun c => differentiable_mean fun n => by fun_prop
    --> r : ℝ  ⊢ C.shifted a b ↑r = ∫ (p : Dir × Dir), tableTerm Γ a b r p.1 p.2 ∂𝕊.prod 𝕊
    · rw [(isAxial_tableTerm hs).mean_pair (cT r)]
      --> ⊢ C.shifted a b ↑r = ∫ (c : ℝ), ∫ (n : Dir), tableTerm Γ a b r n (polarDir (arccos c) 0) ∂𝕊 ∂heightMeasure
      simp only [H.tableTerm_eq ha hb C, Continuation.shifted]
  refine ⟨fun r => ?_, ((entire.add entire.conjugate).const_mul (c := 2⁻¹) (by simp)).congr ?_⟩
  --> r : ℝ
  --> ⊢ (fun r => ∫ (p : Dir × Dir), tableTerm Γ a b r p.1 p.2 ∂𝕊.prod 𝕊) (-r) = (fun r => ∫ (p : Dir × Dir), tableTerm Γ a b r p.1 p.2 ∂𝕊.prod 𝕊) r
  · simp only [integral_prod _ (hasMean (cT _))]
    --> ⊢ ∫ (x : Dir), ∫ (y : Dir), tableTerm Γ a b (-r) x y ∂𝕊 ∂𝕊 = ∫ (x : Dir), ∫ (y : Dir), tableTerm Γ a b r x y ∂𝕊 ∂𝕊
    rw [← mean_dir_neg]; congr with n
    --> n : Dir  ⊢ ∫ (y : Dir), tableTerm Γ a b (-r) (-n) y ∂𝕊 = ∫ (y : Dir), tableTerm Γ a b r n y ∂𝕊
    rw [← mean_dir_neg]
    --> ⊢ ∫ (n_1 : Dir), tableTerm Γ a b (-r) (-n) (-n_1) ∂𝕊 = ∫ (y : Dir), tableTerm Γ a b r n y ∂𝕊
    simp only [tableTerm_neg hs]
  --> ⊢ ∀ (x : ℝ), 2⁻¹ * (∫ (p : Dir × Dir), tableTerm Γ a b x p.1 p.2 ∂𝕊.prod 𝕊 + (starRingEnd ℂ) (∫ (p : Dir × Dir), tableTerm Γ a b x p.1 p.2 ∂𝕊.prod 𝕊)) = ↑(… x).re
  · simp [Complex.add_conj]

/-- The spot for a shift to the height `c`, with the balance `κ`. -/
abbrev shiftSpot (c f g : ℕ) (κ : ℝ) : Spot := ⟨c, f, 0, g, 0, 0, 1 / (4 * κ), 1⟩

/-- The spot for the distance, within the cell of a block. -/
abbrev blockSpot (job block : ℕ) : Spot :=
  shiftSpot (grid_radial_lift job) (grid_fan job block 0)
    (grid_fan job block 1) (grid_balance job 4 * grid_fade job block)

/-- The size of the mean integrand on both edges, by the norm of the energy and the mean burden. -/
theorem HasFans.norm_shifted_le {c f g l : ℕ} (H : HasFans) (C : Continuation Γ) (hκ : 0 < κ)
    (hS : (shiftSpot c f g κ).IsProper) (im : |z.im| ≤ strip_height c)
    (re : z.re ∈ cell (1 / 256) l) :
    letI a := grid_fan_shell f; letI b := grid_fan_shell g
    letI F (z) := ‖C.shifted a b z‖ - κ * (shellTable a b).meanSq (degrees a b) z
    (F z + F (star z)) / 2 ≤ (shiftSpot c f g κ).mean l := by
  set a := grid_fan_shell f
  --> ⊢ ((fun z => ‖C.shifted a (grid_fan_shell g) z‖ - κ * (shellTable a (grid_fan_shell g)).meanSq (degrees a (grid_fan_shell g)) z) z + (fun z => ‖C.shifted a (grid_fan_shell g) z‖ - κ * (shellTable a (grid_fan_shell g)).meanSq (degrees a (grid_fan_shell g)) z) (star z)) / 2 ≤ (shiftSpot c f g κ).mean l
  set b := grid_fan_shell g
  --> ⊢ ((fun z => ‖C.shifted a b z‖ - κ * (shellTable a b).meanSq (degrees a b) z) z + (fun z => ‖C.shifted a b z‖ - κ * (shellTable a b).meanSq (degrees a b) z) (star z)) / 2 ≤ (shiftSpot c f g κ).mean l
  let P (z : ℂ) (θ θ' : ℝ) := ∫ φ, C.burden (1 / (4 * κ)) 1 a b
    (centred (shell_length b • polarDir θ 0)) (rod a z (ofSpace (polarDir θ' φ))) ∂𝕋
  have split (z) : ‖C.shifted a b z‖ - κ * (shellTable a b).meanSq (degrees a b) z ≤
      ∫ c, ∫ c', P z (arccos c) (arccos c') ∂heightMeasure ∂heightMeasure := by
    grw [Continuation.shifted, norm_integral_le_integral_norm, WaveTable.meanSq,
      ((WaveTable.isAxial_field _ _ z).map (‖·‖ ^ 2)).mean_pair, ← integral_const_mul,
      ← integral_sub hasMean hasMean]
    --> ⊢ ∫ (a_1 : ℝ), ‖∫ (n : Dir), ((shellTable a b).field (degrees a b) z ↑n ↑(polarDir (arccos a_1) 0) + middleRanges a b (centred (shell_length b • ↑(polarDir (arccos a_1) 0))) (rod a z (ofSpace ↑n))) * C.value a b (centred (shell_length b • ↑(polarDir (arccos a_1) 0))) (rod a z (ofSpace ↑n)) ∂𝕊‖ - κ * ∫ (n : Dir), ‖(shellTable a b).field (degrees a b) z ↑n ↑(polarDir (arccos a_1) 0)‖ ^ 2 ∂𝕊 ∂heightMeasure ≤ …
    refine integral_mono hasMean hasMean fun c => ?_
    --> hS : (shiftSpot c✝ f g κ).IsProper;  im : |z✝.im| ≤ strip_height c✝;  c : ℝ
    --> ⊢ ‖∫ (n : Dir), ((shellTable a b).field (degrees a b) z ↑n ↑(polarDir (arccos c) 0) + middleRanges a b (centred (shell_length b • ↑(polarDir (arccos c) 0))) (rod a z (ofSpace ↑n))) * C.value a b (centred (shell_length b • ↑(polarDir (arccos c) 0))) (rod a z (ofSpace ↑n)) ∂𝕊‖ - κ * ∫ (n : Dir), ‖(shellTable a b).field (degrees a b) z ↑n ↑(polarDir (arccos c) 0)‖ ^ 2 ∂𝕊 ≤ …
    have key := C.mean_split_le (μ := 𝕊) (a := a) (b := b) (A := fun n => rod a z (ofSpace n))
      (B := centred (shell_length b • polarDir (arccos c) 0)) (w := 1)
      ((shellTable a b).field (degrees a b) z · (polarDir (arccos c) 0)) hκ zero_le_one rfl le_rfl
    simp only [one_mul, one_pow, norm_one] at key ⊢
    grw [norm_integral_le_integral_norm, key, mean_dir hasMean]
  -- We join the two edges, and bound both tilts by their zones.
  let Q (θ t) := (P z θ t + P (star z) θ t) / 2
  have own (τ j θ) (other : InZone grid_cells τ j θ) :=
    mean_height_le (P := (shiftSpot c f g κ).size l τ j) (g := Q θ) H.cells_pos fun σ i t own => by
      --> τ j : ℕ;  θ : ℝ;  other : InZone grid_cells τ j θ;  σ i : ℕ;  t : ℝ;  own : InZone grid_cells σ i t
      --> ⊢ Q θ t ≤ (shiftSpot c f g κ).size l τ j σ i
      simpa [Q, P, grid_ring_factor, star_ofSpace] using
        hS.ring_le H C (h := 0) ⟨rfl, im⟩ re (own.inRing f 0) (other.inRing g 0)
          fun φ => ⟨isAxis_ofSpace (polarDir t φ), by simp [stretch, polarDir], 0, by simp⟩
  --> own : ∀ (τ j : ℕ) (θ : ℝ), InZone grid_cells τ j θ → ∫ (c : ℝ), Q θ (arccos c) ∂heightMeasure ≤ ∑ σ ∈ range 2, ∑ k ∈ range grid_cells, (sin (parallel grid_cells (k + 1)) - sin (parallel grid_cells k)) / 2 * (shiftSpot c f g κ).size l τ j σ k
  dsimp only
  --> ⊢ (… + (‖C.shifted a b (star z)‖ - κ * (shellTable a b).meanSq (degrees a b) (star z))) / 2 ≤ (shiftSpot c f g κ).mean l
  grw [split, split, ← integral_add hasMean hasMean, ← integral_div]
  --> ⊢ ∫ (a : ℝ), (∫ (c' : ℝ), P z (arccos a) (arccos c') ∂heightMeasure + ∫ (c' : ℝ), P (star z) (arccos a) (arccos c') ∂heightMeasure) / 2 ∂heightMeasure ≤ (shiftSpot c f g κ).mean l
  refine le_of_eq_of_le ?_ (mean_height_le H.cells_pos own)
  --> ⊢ … = ∫ (c : ℝ), ∫ (c_1 : ℝ), Q (arccos c) (arccos c_1) ∂heightMeasure ∂heightMeasure
  congr with c
  --> hS : (shiftSpot c✝ f g κ).IsProper;  im : |z.im| ≤ strip_height c✝
  --> own : ∀ (τ j : ℕ) (θ : ℝ), InZone grid_cells τ j θ → … ≤ ∑ σ ∈ range 2, ∑ k ∈ range grid_cells, … * (shiftSpot c✝ f g κ).size l τ j σ k
  --> c : ℝ
  --> ⊢ (∫ (c' : ℝ), P z (arccos c) (arccos c') ∂heightMeasure + ∫ (c' : ℝ), P (star z) (arccos c) (arccos c') ∂heightMeasure) / 2 = …
  rw [← integral_add hasMean hasMean, ← integral_div]

namespace HasMiddles

variable (H : HasMiddles) (hp : p < grid_pairs) (C : Continuation Γ)
include H hp

theorem width_pos : 0 < grid_width (2 * p) ∧ 0 ≤ grid_depth (2 * p) :=
  ⟨pos_of_mul_pos_right ((H.shift_pos hp).trans_le (H.ends p hp).2.2.1) pi_pos.le,
    (H.ends p hp).2.2.2.1⟩

/-- The window falls more slowly at a greater height. -/
theorem fall_le {y τ : ℝ} (hy : |y| ≤ τ) (hτ : τ ≤ grid_shift (2 * p)) :
    2 * grid_width (2 * p) ≤ grid_fall (2 * p) τ ∧
    grid_fall (2 * p) τ ≤ 2 * (grid_depth (2 * p) * cos (y / grid_width (2 * p))) := by
  obtain ⟨-, -, high, depth, deep⟩ := H.ends p hp
  --> high : grid_shift (2 * p) ≤ π * grid_width (2 * p);  depth : 0 ≤ grid_depth (2 * p)
  --> deep : 2 * grid_width (2 * p) ≤ grid_fall (2 * p) (grid_shift (2 * p))
  have width := (H.width_pos hp).1
  --> width : 0 < grid_width (2 * p)
  have key {y τ} (hy : |y| ≤ τ) (hτ : τ ≤ grid_shift (2 * p)) :
      grid_fall (2 * p) τ ≤ grid_fall (2 * p) y := by
    refine mul_le_mul_of_nonneg_left ((cos_le_cos_of_nonneg_of_le_pi (abs_nonneg _)
      ((div_le_iff₀ width).2 (hτ.trans high)) ?_).trans_eq (cos_abs _)) (by positivity)
    --> ⊢ |y / grid_width (2 * p)| ≤ τ / grid_width (2 * p)
    grw [abs_div, hy, abs_of_pos width]
  exact ⟨deep.trans (key (by grind) le_rfl), (key hy hτ).trans_eq (mul_assoc ..)⟩

theorem window_mem (r : ℝ) : grid_window (2 * p) r ∈ Set.Icc 0 1 :=
  grid_window_eq _ ▸ Grid.window_mem (H.width_pos hp).2 r

/-- A crude bound on the mean integrand, at all complex distances beyond `X`. -/
theorem norm_shifted_le_peak {X : ℝ} (hX : X ≤ |z.re|) (hz : |z.im| ≤ grid_shift (2 * p)) :
    ‖C.shifted (grid_shell (2 * p) 0) (grid_shell (2 * p) 1) z‖ ≤ grid_peak (2 * p) X := by
  refine norm_mean_le fun c => norm_mean_le fun n => ?_
  --> c : ℝ;  n : Dir  ⊢ (long)
  have pos := (H.charges.length _ (H.shell_lt hp 0)).1
  --> pos : 0 < shell_length (grid_shell (2 * p) 0)  ⊢ (long)
  have rigid := (isAxis_ofSpace n).rod (z := z) (H.shell_lt hp 0) pos (H.lift_lt hp) (by simpa)
  --> rigid : IsRod (grid_shell (2 * p) 0) (grid_radial_lift (2 * p)) (rod (grid_shell (2 * p) 0) z (ofSpace ↑n))
  --> ⊢ (long)
  refine norm_mul_le_of_le (norm_add_le_of_le (H.norm_field_le hz _ _)
      ((H.norm_middleRanges_le H.charges rigid (H.shell_lt hp 1) (xx := 0)
        (yy := 0) (xy := 0) (yx := 0) (by simp [apart_iff])).trans_eq (by ring_nf)))
    (C.norm_le H.toCaseChecks rigid (inShell_smul H.charges (H.shell_lt hp 1) _) ?_ rigid.le_norm_re
      rigid.fst (by simp [rod]) nofun)
  have gaps := apart_middles pos (H.charges.length _ (H.shell_lt hp 1)).1 n (polarDir (arccos c) 0)
    ((sub_add_cancel X _).trans_le (hX.trans (Dir.up.norm_smul _).ge))
  rw [← rod_ofReal] at gaps
  simpa [apart_iff, rod] using gaps

/-- Beyond the last block, the window makes up for the crude bound. -/
theorem onEdges_le_far (hτ : τ ≤ grid_shift (2 * p)) (re : grid_end (2 * p) ≤ z.re)
    (im : |z.im| ≤ τ) :
    letI X := grid_end (2 * p)
    4 * π * ‖z‖ ^ 2 * windowNorm (grid_width (2 * p)) (grid_depth (2 * p)) X z *
        C.onEdges (grid_shell (2 * p) 0) (grid_shell (2 * p) 1) z ≤
      4 * π * (X + τ + 2) ^ 2 *
        exp (X - grid_fall (2 * p) τ) * grid_peak (2 * p) X * exp (-z.re) := by
  obtain ⟨deep, falls⟩ := H.fall_le hp im hτ
  --> deep : 2 * grid_width (2 * p) ≤ grid_fall (2 * p) τ
  --> falls : grid_fall (2 * p) τ ≤ 2 * (grid_depth (2 * p) * cos (z.im / grid_width (2 * p)))
  have far := re.trans (le_abs_self _)
  --> far : grid_end (2 * p) ≤ |z.re|
  grw [Continuation.onEdges, windowNorm,
    area_mul_window_le (H.width_pos hp).1 deep falls (end_nonneg _) re im,
    H.norm_shifted_le_peak hp C far (im.trans hτ),
    H.norm_shifted_le_peak hp C (z := star z) far (by simpa using im.trans hτ)]
  --> ⊢ … * rexp (-z.re) * (2⁻¹ * (… + grid_peak (2 * p) (grid_end (2 * p)))) ≤ 4 * π * (grid_end (2 * p) + τ + 2) ^ 2 * rexp (grid_end (2 * p) - grid_fall (2 * p) τ) * grid_peak (2 * p) (grid_end (2 * p)) * rexp (-z.re)
  exact le_of_eq (by ring)

theorem spot (hi : i < grid_blocks (2 * p)) : (blockSpot (2 * p) i).IsProper :=
  have := mul_pos (H.balance p hp 4 (by omega)) (H.fade hp hi).1
  ⟨(H.fans p hp i hi 0 two_pos).1, (H.fans p hp i hi 1 one_lt_two).1, H.lift_lt hp, by simp,
    by positivity, zero_le_one⟩

/-- The sharp bound on the mean integrand, on slice `l` of the cell of a block. -/
theorem onEdges_le_near {l : ℕ} (hi : i < grid_blocks (2 * p))
    (block : l / (2 * grid_stride (2 * p)) = i) (re : z.re ∈ cell (1 / 256) l)
    (im : |z.im| ≤ grid_shift (2 * p)) :
    letI a := grid_shell (2 * p) 0; letI b := grid_shell (2 * p) 1
    4 * π * ‖z‖ ^ 2 * C.onEdges a b z ≤ grid_balance (2 * p) 4 * edgeLoad a b z +
      4 * π * (grid_border (2 * p) i ^ 2 + grid_shift (2 * p) ^ 2) *
        (blockSpot (2 * p) i).mean l := by
  have balance := H.balance p hp 4 (by omega)
  -- The slice lies in the cell of its block, where we know what the taper leaves.
  --> balance : 0 < grid_balance (2 * p) 4
  have mem : z.re ∈ cell (grid_step (2 * p)) i := by
    have low := l.mul_div_le (2 * grid_stride (2 * p))
    --> low : 2 * grid_stride (2 * p) * (l / (2 * grid_stride (2 * p))) ≤ l
    have high := Nat.add_one_le_of_lt (Nat.lt_mul_div_succ l (mul_pos two_pos (H.ends p hp).1))
    --> high : l + 1 ≤ 2 * grid_stride (2 * p) * (l / (2 * grid_stride (2 * p)) + 1)
    rw [block] at low high
    --> low : 2 * grid_stride (2 * p) * i ≤ l;  high : l + 1 ≤ 2 * grid_stride (2 * p) * (i + 1)
    rify [cell, grid_step, Set.mem_Icc] at low high re ⊢
    --> low : 2 * ↑(grid_stride (2 * p)) * ↑i ≤ ↑l;  high : ↑l + 1 ≤ 2 * ↑(grid_stride (2 * p)) * (↑i + 1)
    --> re : 1 / 256 * ↑l ≤ z.re ∧ z.re ≤ 1 / 256 * (↑l + 1)
    --> ⊢ ↑(grid_stride (2 * p)) / 128 * ↑i ≤ z.re ∧ z.re ≤ ↑(grid_stride (2 * p)) / 128 * (↑i + 1)
    constructor <;> linarith
  have key := H.norm_shifted_le C (mul_pos balance (H.fade hp hi).1) (H.spot hp hi) im re
  rw [(H.fans p hp i hi 0 two_pos).2, (H.fans p hp i hi 1 one_lt_two).2] at key
  have size : ‖z‖ ^ 2 ≤ grid_border (2 * p) i ^ 2 + grid_shift (2 * p) ^ 2 := by
    have : 0 ≤ z.re := le_trans (by positivity) re.1
    grw [grid_border, ← mem.2, ← im, sq_abs, Complex.sq_norm, Complex.normSq_apply, sq, sq]
  have := (H.spot hp hi).mean_nonneg (l := l) H.toHasFans
  --> this : 0 ≤ (blockSpot (2 * p) i).mean l
  dsimp only [edgeLoad, Continuation.onEdges]
  grw [← size, ← (H.fade hp hi).2 _ _ z mem, ← (H.fade hp hi).2 _ _ (star z) mem, norm_star, ← key]
  · exact le_of_eq (by ring)
  --> ⊢ 0 ≤ (shellTable (grid_shell (2 * p) 0) (grid_shell (2 * p) 1)).meanSq (degrees (grid_shell (2 * p) 0) (grid_shell (2 * p) 1)) (star z)
  all_goals exact WaveTable.meanSq_nonneg ..

/-- The checker's boxes bound the sum over all slices of the first `n` blocks. -/
theorem sum_slices_le {n : ℕ} (le : n ≤ grid_blocks (2 * p)) :
    (∑ l ∈ range (2 * grid_stride (2 * p) * n),
        letI i := l / (2 * grid_stride (2 * p))
        1 / 256 * (4 * π * (grid_border (2 * p) i ^ 2 + grid_shift (2 * p) ^ 2) *
          (blockSpot (2 * p) i).mean l)) ≤
      ∑ i ∈ range n, grid_cell_error (2 * p) i := by
  induction n with
  --> le : 0 ≤ grid_blocks (2 * p)
  --> ⊢ ∑ l ∈ range (2 * grid_stride (2 * p) * 0), … ≤ ∑ i ∈ range 0, grid_cell_error (2 * p) i
  | zero => rfl
  | succ n ih =>
    --> ih : n ≤ grid_blocks (2 * p) → ∑ l ∈ range (2 * grid_stride (2 * p) * n), 1 / 256 * (4 * π * (grid_border (2 * p) (l / (2 * grid_stride (2 * p))) ^ 2 + grid_shift (2 * p) ^ 2) * (blockSpot (2 * p) (l / (2 * grid_stride (2 * p)))).mean l) ≤ ∑ i ∈ range n, grid_cell_error (2 * p) i
    --> le : n + 1 ≤ grid_blocks (2 * p)
    --> ⊢ ∑ l ∈ range (2 * grid_stride (2 * p) * (n + 1)), … ≤ ∑ i ∈ range (n + 1), grid_cell_error (2 * p) i
    have next := Nat.mul_le_mul_left (2 * grid_stride (2 * p)) n.le_succ
    --> next : 2 * grid_stride (2 * p) * n ≤ 2 * grid_stride (2 * p) * n.succ
    grw [← sum_range_add_sum_Ico _ next, ih (by omega), sum_range_succ, add_le_add_iff_left,
      grid_cell_error, ← (H.spot hp le).sum_mean_le H.toHasFans _ next, mul_sum]
    refine sum_le_sum fun l m => ?_
    --> l : ℕ;  m : l ∈ Ico (2 * grid_stride (2 * p) * n) (2 * grid_stride (2 * p) * n.succ)
    --> ⊢ … ≤ 1 / 256 * (4 * π * (grid_border (2 * p) n ^ 2 + grid_shift (2 * p) ^ 2)) * (blockSpot (2 * p) n).mean l
    rw [Nat.div_eq_of_lt_le (k := n) (by grind) (by grind), ← mul_assoc]

/-- Plancherel's theorem on both edges. -/
theorem massLe_edgeLoad (a b : ℕ) (y : ℝ) (hy : |y| < grid_shift (2 * p)) :
    MassLe (fun x => grid_balance (2 * p) 4 * edgeLoad a b (x + y * .I))
      (2 * (grid_balance (2 * p) 4 *
        ∑ j ∈ range move_count, grid_surge (2 * p) j * grid_power a b j 0 0)) := by
  have mass {y} (hy : |y| < grid_shift (2 * p)) :=
    WaveTable.massLe_meanSq (degrees a b) (H.δ_pos (a := a) (b := b)) hy.le
  --> mass : ∀ {y : ℝ}, |y| < grid_shift (2 * p) → MassLe (fun x => (shellTable a b).area (↑x + ↑y * Complex.I) * (shellTable a b).meanSq (degrees a b) (↑x + ↑y * Complex.I)) (2 * ∑ j ∈ range (shellTable a b).count, swell (grid_shift (2 * p) * (2 * (shellTable a b).δ)) (j + 1) * (shellTable a b).power (degrees a b) j)
  convert ((mass hy).add (mass (y := -y) (by simpa))).const_mul
    (half_pos (H.balance p hp 4 (by omega))).le using 1
  --> ⊢ … = fun x => grid_balance (2 * p) 4 / 2 * ((shellTable a b).area (↑x + ↑y * Complex.I) * (shellTable a b).meanSq (degrees a b) (↑x + ↑y * Complex.I) + (shellTable a b).area (↑x + ↑(-y) * Complex.I) * (shellTable a b).meanSq (degrees a b) (↑x + ↑(-y) * Complex.I))
  · simp [edgeLoad, div_eq_mul_inv, mul_assoc]
  --> ⊢ 2 * … = grid_balance (2 * p) 4 / 2 * (2 * ∑ j ∈ range (shellTable a b).count, swell (grid_shift (2 * p) * (2 * (shellTable a b).δ)) (j + 1) * (shellTable a b).power (degrees a b) j + 2 * ∑ j ∈ range (shellTable a b).count, swell (grid_shift (2 * p) * (2 * (shellTable a b).δ)) (j + 1) * (shellTable a b).power (degrees a b) j)
  · simp only [grid_power_eq, grid_surge, grid_cosh_eq, pow_zero, one_mul, WaveTable.power, swell,
      sum_singleton, ← mul_sum (degrees _ _), two_mul_δ, count_shellTable]
    ring

include C in
/-- **The error of the distance** leads from the integral to its midpoint rule. -/
theorem integral_onSphere_le (hΓ : IsCorrelation Γ) (hs : IsSymmetric Γ) :
    ∫ r in 0..grid_end (2 * p), onSphere Γ (2 * p) r ≤
      overSpheres Γ (2 * p) + grid_distance_error (2 * p) := by
  let a := grid_shell (2 * p) 0
  let b := grid_shell (2 * p) 1
  have step := H.step_pos hp
  --> step : 0 < grid_step (2 * p)
  have shift := H.shift_pos hp
  --> shift : 0 < grid_shift (2 * p)
  have balance := H.balance p hp 4 (by omega)
  --> balance : 0 < grid_balance (2 * p) 4
  have peak := (norm_nonneg _).trans (H.norm_shifted_le_peak (X := grid_end (2 * p))
    (z := grid_end (2 * p)) hp C (le_abs_self _) (by simp [shift.le]))
  --> peak : 0 ≤ grid_peak (2 * p) (grid_end (2 * p))
  obtain ⟨even, mean⟩ := H.strip_mean C hs (H.shell_lt hp 0) (H.shell_lt hp 1) shift
  --> even : ∀ (r : ℝ), (fun r => ∫ (p_1 : Dir × Dir), tableTerm Γ (grid_shell (2 * p) 0) (grid_shell (2 * p) 1) r p_1.1 p_1.2 ∂𝕊.prod 𝕊) (-r) = (fun r => ∫ (p_1 : Dir × Dir), tableTerm Γ (grid_shell (2 * p) 0) (grid_shell (2 * p) 1) r p_1.1 p_1.2 ∂𝕊.prod 𝕊) r
  --> mean : Strip (grid_shift (2 * p)) (C.onEdges (grid_shell (2 * p) 0) (grid_shell (2 * p) 1)) fun r => ↑((fun r => ∫ (p_1 : Dir × Dir), tableTerm Γ (grid_shell (2 * p) 0) (grid_shell (2 * p) 1) r p_1.1 p_1.2 ∂𝕊.prod 𝕊) r).re
  have strip := (strip_window (s := grid_width (2 * p)) (D := grid_depth (2 * p))
    (X := grid_end (2 * p)) shift).mul mean
  -- The midpoint rule for the table. In the strip, the window is at most 1.
  --> strip : Strip (grid_shift (2 * p)) (fun z => 4 * π * ‖z‖ ^ 2 * windowNorm (grid_width (2 * p)) (grid_depth (2 * p)) (grid_end (2 * p)) z * C.onEdges (grid_shell (2 * p) 0) (grid_shell (2 * p) 1) z) fun x => ↑(4 * π * x ^ 2 * window (grid_width (2 * p)) (grid_depth (2 * p)) (grid_end (2 * p)) x) * ↑((fun r => ∫ (p_1 : Dir × Dir), tableTerm Γ (grid_shell (2 * p) 0) (grid_shell (2 * p) 1) r p_1.1 p_1.2 ∂𝕊.prod 𝕊) x).re
  have key := norm_midpoint_le_cells (N := grid_blocks (2 * p)) (e := 1 / 256)
    (K := 2 * grid_stride (2 * p) * grid_blocks (2 * p))
    (v := fun z => grid_balance (2 * p) 4 * edgeLoad a b z) strip
    (fun r => by simp only [even, window, neg_div, cosh_neg, neg_sq]) step (by simp)
    (by push_cast [grid_step]; ring) (by positivity) (by positivity)
    (fun l hl => mul_nonneg (by positivity)
      ((H.spot hp (Nat.div_lt_of_lt_mul hl)).mean_nonneg (l := l) H.toHasFans))
    (fun z => ⟨by unfold edgeLoad WaveTable.area WaveTable.meanSq; /-> z : ℂ  ⊢ 0 ≤ grid_balance (2 * p) 4 * (2⁻¹ * ((fun z => 4 * π / (shellTable a b).δ ^ 4 * ‖jumpHat (shellTable a b).δ z‖ ^ 2 * ∫ (p : Dir × Dir), ‖(shellTable a b).field (degrees a b) z ↑p.1 ↑p.2‖ ^ 2 ∂𝕊.prod 𝕊) z + (fun z => 4 * π / (shellTable a b).δ ^ 4 * ‖jumpHat (shellTable a b).δ z‖ ^ 2 * ∫ (p : Dir × Dir), ‖(shellTable a b).field (degrees a b) z ↑p.1 ↑p.2‖ ^ 2 ∂𝕊.prod 𝕊) (star z))) -/ positivity,
      by simp only [edgeLoad, star_neg, WaveTable.area_neg H.δ_pos, WaveTable.meanSq_neg]⟩)
    (H.massLe_edgeLoad hp a b) (fun l hl z re im =>
      (H.onEdges_le_near hp C (Nat.div_lt_of_lt_mul hl) rfl re im.le).trans' <| by
        --> l : ℕ;  hl : l < 2 * grid_stride (2 * p) * grid_blocks (2 * p);  z : ℂ;  re : z.re ∈ cell (1 / 256) l
        --> im : |z.im| < grid_shift (2 * p)
        --> ⊢ 4 * π * ‖z‖ ^ 2 * windowNorm (grid_width (2 * p)) (grid_depth (2 * p)) (grid_end (2 * p)) z * C.onEdges (grid_shell (2 * p) 0) (grid_shell (2 * p) 1) z ≤ 4 * π * ‖z‖ ^ 2 * C.onEdges (grid_shell (2 * p) 0) (grid_shell (2 * p) 1) z
        have := And.intro (H.width_pos hp) (H.fall_le hp im.le le_rfl)
        --> this : (0 < grid_width (2 * p) ∧ 0 ≤ grid_depth (2 * p)) ∧ 2 * grid_width (2 * p) ≤ grid_fall (2 * p) (grid_shift (2 * p)) ∧ grid_fall (2 * p) (grid_shift (2 * p)) ≤ 2 * (grid_depth (2 * p) * cos (z.im / grid_width (2 * p)))
        grw [Continuation.onEdges, windowNorm, (Grid.window_mem (by linarith) _).2, mul_one])
    (fun z re im => H.onEdges_le_far hp C le_rfl re im.le)
    fun x hx => (strip.norm_le x).trans (H.onEdges_le_far hp C shift.le hx (by simp))
  have := geomTail_pos (a := 2 * π * grid_shift (2 * p) / grid_step (2 * p)) (by positivity) 1
  --> this : 0 < geomTail (2 * π * grid_shift (2 * p) / grid_step (2 * p)) 1
  grw [H.sum_slices_le hp le_rfl] at key
  -- It remains to pay twice for the table.
  refine integral_le_of_near (D := fun i => 4 * π * grid_border (2 * p) i ^ 2 * grid_slip (2 * p) i)
    step strip.continuous key (fun i hi r m => ?_) ?_
  --> i : ℕ;  hi : i < grid_blocks (2 * p);  r : ℝ;  m : r ∈ cell (grid_step (2 * p)) i
  --> ⊢ |onSphere Γ (2 * p) r - (↑(4 * π * r ^ 2 * window (grid_width (2 * p)) (grid_depth (2 * p)) (grid_end (2 * p)) r) * ↑((fun r => ∫ (p_1 : Dir × Dir), tableTerm Γ (grid_shell (2 * p) 0) (grid_shell (2 * p) 1) r p_1.1 p_1.2 ∂𝕊.prod 𝕊) r).re).re| ≤ 4 * π * grid_border (2 * p) i ^ 2 * grid_slip (2 * p) i
  · have : 0 ≤ r := le_trans (by positivity) m.1
    obtain ⟨w₀, w₁⟩ := H.window_mem hp r
    --> w₀ : 0 ≤ grid_window (2 * p) r;  w₁ : grid_window (2 * p) r ≤ 1
    rw [Complex.re_ofReal_mul, Complex.ofReal_re, ← grid_window_eq, onSphere, softMean, ← mul_sub,
      ← Complex.sub_re, abs_mul, abs_of_nonneg (by positivity)]
    --> ⊢ 4 * π * r ^ 2 * grid_window (2 * p) r * |(∫ (p_1 : Dir × Dir), softTerm Γ (grid_shell (2 * p) 0) (grid_shell (2 * p) 1) r ↑p_1.1 ↑p_1.2 ∂𝕊.prod 𝕊 - … r).re| ≤ …
    grw [w₁, mul_one, Complex.abs_re_le_norm, ← (H.slip hp hi C hΓ m).2, grid_border, ← m.2]
  --> ⊢ Measurable (onSphere Γ (2 * p))
  · have := (isBdd_mean (μ := 𝕊²) (H.isBdd_softTerm (a := a) (b := b) hΓ)).measurable
    --> this : Measurable fun z => ∫ (x : Dir × Dir), softTerm Γ a b (z, x).1 ↑(z, x).2.1 ↑(z, x).2.2 ∂𝕊.prod 𝕊
    unfold onSphere softMean
    --> ⊢ Measurable fun r => 4 * π * r ^ 2 * grid_window (2 * p) r * (∫ (p_1 : Dir × Dir), softTerm Γ (grid_shell (2 * p) 0) (grid_shell (2 * p) 1) r ↑p_1.1 ↑p_1.2 ∂𝕊.prod 𝕊).re
    rw [grid_window_eq]
    --> ⊢ Measurable fun r => 4 * π * r ^ 2 * window (grid_width (2 * p)) (grid_depth (2 * p)) (grid_end (2 * p)) r * …
    unfold window
    --> ⊢ Measurable fun r => 4 * π * r ^ 2 * rexp (-(4 * grid_depth (2 * p) * rexp (-grid_end (2 * p) / grid_width (2 * p))) * cosh (r / grid_width (2 * p))) * …
    fun_prop

end HasMiddles

end Jellium.Sharp.Grid

end

end Jellium.Upper.Sharp.Quadrature.Distance

section Jellium.Upper.Sharp.Quadrature.Neumann

/-!
# Sums of products of Bessel functions

A Bessel function is the Fourier transform of a Legendre polynomial on a segment. So Parseval's
identity turns a sum over evenly spaced wave numbers into a mean of polynomials, exactly. In a
product of three, only their leading coefficients survive: this is the energy of two multipoles.

The wave numbers are `j + 1 / 2`, so all waves repeat after `2 π`, up to their sign. The argument of
a spherical Bessel function for the radius `ρ` is then `midNode ρ j`.

## Main statements

* `hasSum_bessel_mul`: two Bessel functions, which will give their orthogonality.
* `hasSum_bessel_triple`: three, for two spheres with the radii `ρ` and `ρ'` at the distance `r`.
-/

open MeasureTheory Finset Real Jellium.Math Jellium.Kick
open Complex (I)
open scoped Shortcuts ComplexConjugate RealInnerProductSpace Polynomial

noncomputable section

namespace Jellium.Sharp.Grid

variable {l m n L : ℕ} {a b c d u τ ρ ρ' r : ℝ} {f g : ℝ → ℝ}

/-! ### Moments of Legendre polynomials -/

/-- The leading coefficient of a Legendre polynomial. -/
def legendreLead (l : ℕ) : ℝ := l.centralBinom / 2 ^ l

theorem legendreLead_pos (l : ℕ) : 0 < legendreLead l :=
  div_pos (mod_cast l.centralBinom_pos) (by positivity)

open Polynomial in
/-- Bonnet's recurrence gives the degree and the leading coefficient of a Legendre polynomial. -/
theorem exists_legendre :
    ∀ l, ∃ p : ℝ[X], p.natDegree ≤ l ∧ p.coeff l = legendreLead l ∧ ∀ x, p.eval x = legendre l x
  | 0 => ⟨1, by simp [legendreLead, legendre, gegenbauer]⟩
  | 1 => ⟨X, by simp [legendreLead, legendre, gegenbauer, Nat.centralBinom]⟩
  | l + 2 => by
    --> ⊢ ∃ p, p.natDegree ≤ l + 2 ∧ p.coeff (l + 2) = legendreLead (l + 2) ∧ ∀ (x : ℝ), eval x p = legendre (l + 2) x
    obtain ⟨⟨p, hp, -, ep⟩, q, hq, lead, eq⟩ :=
      And.intro (exists_legendre l) (exists_legendre (l + 1))
    --> p : ℝ[X];  hp : p.natDegree ≤ l;  ep : ∀ (x : ℝ), eval x p = legendre l x;  q : ℝ[X]
    --> hq : q.natDegree ≤ l + 1;  lead : q.coeff (l + 1) = legendreLead (l + 1)
    --> eq : ∀ (x : ℝ), eval x q = legendre (l + 1) x
    refine ⟨C ((2 * l + 3) / (l + 2) : ℝ) * (X * q) - C ((l + 1) / (l + 2) : ℝ) * p, ?_, ?_, ?_⟩
    --> ⊢ (C ((2 * ↑l + 3) / (↑l + 2)) * (X * q) - C ((↑l + 1) / (↑l + 2)) * p).natDegree ≤ l + 2
    · grw [natDegree_sub_le, natDegree_C_mul_le, natDegree_C_mul_le, natDegree_mul_le, natDegree_X]
      --> ⊢ max (1 + q.natDegree) p.natDegree ≤ l + 2
      omega
    --> ⊢ (C ((2 * ↑l + 3) / (↑l + 2)) * (X * q) - C ((↑l + 1) / (↑l + 2)) * p).coeff (l + 2) = legendreLead (l + 2)
    · have step := congrArg (Nat.cast (R := ℝ)) (l + 1).succ_mul_centralBinom_succ
      --> step : ↑((l + 1 + 1) * (l + 1 + 1).centralBinom) = ↑(2 * (2 * (l + 1) + 1) * (l + 1).centralBinom)
      rw [coeff_sub, coeff_C_mul, coeff_C_mul, coeff_X_mul, lead, legendreLead, legendreLead,
        p.coeff_eq_zero_of_natDegree_lt (by omega), pow_succ _ (l + 1)]
      --> ⊢ (2 * ↑l + 3) / (↑l + 2) * (↑(l + 1).centralBinom / 2 ^ (l + 1)) - (↑l + 1) / (↑l + 2) * 0 = ↑(l + 2).centralBinom / (2 ^ (l + 1) * 2)
      push_cast at step
      --> step : (↑l + 1 + 1) * ↑(l + 1 + 1).centralBinom = 2 * (2 * (↑l + 1) + 1) * ↑(l + 1).centralBinom
      field_simp; /-> ⊢ 2 * ((2 * ↑l + 3) * ↑(l + 1).centralBinom - 2 ^ (l + 1) * (↑l + 1) * 0) = (↑l + 2) * ↑(l + 2).centralBinom -/ linarith
    --> ⊢ ∀ (x : ℝ), eval x (C ((2 * ↑l + 3) / (↑l + 2)) * (X * q) - C ((↑l + 1) / (↑l + 2)) * p) = legendre (l + 2) x
    · intro x; simp [ep, eq, legendre, gegenbauer]; /-> x : ℝ  ⊢ (2 * ↑l + 3) / (↑l + 2) * (x * gegenbauer 0 (l + 1) x 1) - (↑l + 1) / (↑l + 2) * gegenbauer 0 l x 1 = ((2 * ↑l + 3) * x * gegenbauer 0 (l + 1) x 1 - (↑l + 1) * gegenbauer 0 l x 1) / (↑l + 2) -/ ring

/-- The mean of a Legendre polynomial times a power. -/
def legendreMoment (l i : ℕ) : ℝ := ∫ x, legendre l x * x ^ i ∂heightMeasure

theorem intervalMean_eq_integral (f : ℝ → ℝ) : Math.intervalMean f = ∫ x, f x ∂heightMeasure := by
  rw [mean_height, Math.intervalMean, smul_eq_mul, div_eq_inv_mul]

theorem legendreMoment_eq_zero (h : n < l) : legendreMoment l n = 0 := by
  have key := ((Math.IsPolynomial.linear (·)).pow n).intervalMean_zonal_mul (N := l) (by omega)
  --> key : (intervalMean fun x => zonal l x * x ^ n) = 0
  simp only [intervalMean_eq_integral, zonal, mul_assoc, integral_const_mul] at key
  --> key : √(2 * ↑l + 1) * ∫ (a : ℝ), legendre l a * a ^ n ∂heightMeasure = 0
  exact eq_zero_of_ne_zero_of_mul_left_eq_zero (by positivity) key

/-- Two Legendre polynomials pick out a single term of the binomial formula. -/
theorem mean_polynomial_add {p : ℝ[X]} (h : p.natDegree ≤ m + n) (a b : ℝ) :
    ∫ y, legendre n y * ∫ x, legendre m x * p.eval (a * x + b * y) ∂heightMeasure ∂heightMeasure =
      p.coeff (m + n) * (m + n).choose m * a ^ m * b ^ n *
        (legendreMoment m m * legendreMoment n n) := by
  let S := (range (m + n + 1)).sigma fun i => range (i + 1)
  calc _ = ∑ i ∈ S, p.coeff i.1 * i.1.choose i.2 * a ^ i.2 * b ^ (i.1 - i.2) *
        (legendreMoment m i.2 * legendreMoment n (i.1 - i.2)) := by
        simp only [legendreMoment, ← integral_prod_mul]
        --> ⊢ … = ∑ x ∈ S, p.coeff x.fst * ↑(x.fst.choose x.snd) * a ^ x.snd * b ^ (x.fst - x.snd) * ∫ (z : ℝ × ℝ), legendre m z.1 * z.1 ^ x.snd * (legendre n z.2 * z.2 ^ (x.fst - x.snd)) ∂heightMeasure.prod heightMeasure
        simp only [← integral_const_mul]
        --> ⊢ ∫ (y : ℝ), ∫ (a_1 : ℝ), legendre n y * (legendre m a_1 * Polynomial.eval (a * a_1 + b * y) p) ∂heightMeasure ∂heightMeasure = ∑ x ∈ S, ∫ (a_1 : ℝ × ℝ), … * (legendre m a_1.1 * a_1.1 ^ x.snd * (legendre n a_1.2 * a_1.2 ^ (x.fst - x.snd))) ∂heightMeasure.prod heightMeasure
        rw [← integral_finsetSum _ fun _ _ => hasMean, integral_prod_symm _ hasMean]
        --> ⊢ … = ∫ (y : ℝ), ∫ (x : ℝ), ∑ i ∈ S, p.coeff i.fst * ↑(i.fst.choose i.snd) * a ^ i.snd * b ^ (i.fst - i.snd) * (legendre m (x, y).1 * (x, y).1 ^ i.snd * (legendre n (x, y).2 * (x, y).2 ^ (i.fst - i.snd))) ∂heightMeasure ∂heightMeasure
        simp only [S, sum_sigma, p.eval_eq_sum_range' (Nat.lt_succ_of_le h), add_pow, mul_sum]
        congr! 6; /-> a✝¹ : x✝¹ ∈ range (m + n + 1);  a✝ : x✝ ∈ range (x✝¹ + 1)  ⊢ legendre n x✝³ * (legendre m x✝² * (p.coeff x✝¹ * ((a * x✝²) ^ x✝ * (b * x✝³) ^ (x✝¹ - x✝) * ↑(x✝¹.choose x✝)))) = p.coeff x✝¹ * ↑(x✝¹.choose x✝) * a ^ x✝ * b ^ (x✝¹ - x✝) * (legendre m x✝² * x✝² ^ x✝ * (legendre n x✝³ * x✝³ ^ (x✝¹ - x✝))) -/ ring
    _ = _ := by
      rw [sum_eq_single_of_mem ⟨m + n, m⟩ (by simp [S]), Nat.add_sub_cancel_left]
      --> ⊢ ∀ b_1 ∈ S, b_1 ≠ ⟨m + n, m⟩ → p.coeff b_1.fst * ↑(b_1.fst.choose b_1.snd) * a ^ b_1.snd * b ^ (b_1.fst - b_1.snd) * (legendreMoment m b_1.snd * legendreMoment n (b_1.fst - b_1.snd)) = 0
      rintro ⟨i, s⟩ mem ne
      --> i s : ℕ;  mem : ⟨i, s⟩ ∈ S;  ne : ⟨i, s⟩ ≠ ⟨m + n, m⟩
      --> ⊢ p.coeff ⟨i, s⟩.fst * ↑(⟨i, s⟩.fst.choose ⟨i, s⟩.snd) * a ^ ⟨i, s⟩.snd * b ^ (⟨i, s⟩.fst - ⟨i, s⟩.snd) * (legendreMoment m ⟨i, s⟩.snd * legendreMoment n (⟨i, s⟩.fst - ⟨i, s⟩.snd)) = 0
      obtain lt | lt : s < m ∨ i - s < n := by simp [S] at mem ne; /-> mem : i ≤ m + n ∧ s ≤ i;  ne : i = m + n → ¬s = m -/ omega
      all_goals simp [legendreMoment_eq_zero lt]

theorem mean_polynomial {p : ℝ[X]} (h : p.natDegree ≤ l) :
    ∫ x, legendre l x * p.eval x ∂heightMeasure = p.coeff l * legendreMoment l l := by
  have one (x) : legendre 0 x = 1 := rfl
  simpa [one, legendreMoment] using mean_polynomial_add (n := 0) h 1 0

theorem mean_legendre_mul (m n : ℕ) :
    ∫ x, legendre m x * legendre n x ∂heightMeasure = if m = n then 1 / (2 * m + 1 : ℝ) else 0 := by
  have key := Math.intervalMean_zonal_mul m n
  --> key : (intervalMean fun x => zonal m x * zonal n x) = if m = n then 1 else 0
  simp only [intervalMean_eq_integral, zonal, mul_mul_mul_comm √_, integral_const_mul] at key
  --> key : √(2 * ↑m + 1) * √(2 * ↑n + 1) * ∫ (a : ℝ), legendre m a * legendre n a ∂heightMeasure = if m = n then 1 else 0
  rw [eq_div_of_mul_eq (by positivity) ((mul_comm ..).trans key)]
  --> ⊢ (if m = n then 1 else 0) / (√(2 * ↑m + 1) * √(2 * ↑n + 1)) = if m = n then 1 / (2 * ↑m + 1) else 0
  split_ifs with h
  --> h : m = n  ⊢ 1 / (√(2 * ↑m + 1) * √(2 * ↑n + 1)) = 1 / (2 * ↑m + 1)
  exacts [by rw [h, mul_self_sqrt (by positivity)], zero_div _]

theorem legendreMoment_self (l : ℕ) : legendreMoment l l = 1 / (2 * l + 1) / legendreLead l := by
  obtain ⟨p, hp, lead, e⟩ := exists_legendre l
  --> p : ℝ[X];  hp : p.natDegree ≤ l;  lead : p.coeff l = legendreLead l
  --> e : ∀ (x : ℝ), Polynomial.eval x p = legendre l x
  rw [eq_div_iff (legendreLead_pos l).ne', mul_comm, ← lead, ← mean_polynomial hp]
  --> ⊢ ∫ (x : ℝ), legendre l x * Polynomial.eval x p ∂heightMeasure = 1 / (2 * ↑l + 1)
  simp [e, mean_legendre_mul]

/-! ### Parseval's identity -/

/-- The Fourier transform of `f` on the set `s`, at the wave number `j + 1 / 2`. -/
def halfWave (s : Set ℝ) (f : ℝ → ℝ) (j : ℕ) : ℂ := ∫ t in s, f t * cis (midNode t j)

/-- Parseval's identity. The negative wave numbers only repeat the positive ones. -/
theorem hasSum_halfWave_sq (hf : MemLp f 2 (volume.restrict (.Ioc u (u + 2 * π)))) :
    HasSum (‖halfWave (.Ioc u (u + 2 * π)) f ·‖ ^ 2) (π * ∫ t in .Ioc u (u + 2 * π), f t ^ 2) := by
  have lt : u < u + 2 * π := lt_add_of_pos_right _ two_pi_pos
  have coeff (i : ℤ) : fourierCoeffOn lt (fun t => f t * cis (-t / 2)) i =
      (1 / (2 * π)) • ∫ t in .Ioc u (u + 2 * π), f t * cis (-(t * (1 / 2 + i))) := by
    rw [fourierCoeffOn_eq_integral, intervalIntegral.integral_of_le lt.le]
    --> ⊢ (1 / (u + 2 * π - u)) • ∫ (x : ℝ) in Set.Ioc u (u + 2 * π), (fourier (-i)) ↑x • (↑(f x) * cis (-x / 2)) ∂volume = …
    simp only [fourier_coe_apply, add_sub_cancel_left, smul_eq_mul, cis,
      mul_left_comm (Complex.exp _), ← Complex.exp_add]
    --> ⊢ (1 / (2 * π)) • ∫ (x : ℝ) in Set.Ioc u (u + 2 * π), ↑(f x) * Complex.exp (2 * ↑π * I * ↑(-i) * ↑x / ↑(2 * π) + ↑(-x / 2) * I) ∂volume = (1 / (2 * π)) • ∫ (t : ℝ) in Set.Ioc u (u + 2 * π), ↑(f t) * Complex.exp (↑(-(t * (1 / 2 + ↑i))) * I)
    congr! 5; push_cast; /-> ⊢ 2 * ↑π * I * -↑i * ↑x✝ / (2 * ↑π) + -↑x✝ / 2 * I = -(↑x✝ * (1 / 2 + ↑i)) * I -/ field
  have meas := hf.aestronglyMeasurable
  --> meas : AEStronglyMeasurable f (volume.restrict (Set.Ioc u (u + 2 * π)))
  convert (hasSum_sq_fourierCoeffOn (f := fun t => f t * cis (-t / 2)) lt
    (hf.of_le (by fun_prop) (by simp))).nat_add_neg_add_one.mul_left (2 * π ^ 2) using 1
  --> ⊢ … = fun i => 2 * π ^ 2 * (‖fourierCoeffOn lt (fun t => ↑(f t) * cis (-t / 2)) ↑i‖ ^ 2 + ‖fourierCoeffOn lt (fun t => ↑(f t) * cis (-t / 2)) (-(↑i + 1))‖ ^ 2)
  · ext j
    --> j : ℕ
    --> ⊢ ‖halfWave (Set.Ioc u (u + 2 * π)) f j‖ ^ 2 = 2 * π ^ 2 * (‖fourierCoeffOn lt (fun t => ↑(f t) * cis (-t / 2)) ↑j‖ ^ 2 + ‖fourierCoeffOn lt (fun t => ↑(f t) * cis (-t / 2)) (-(↑j + 1))‖ ^ 2)
    have neg (t : ℝ) : -(t * (1 / 2 + (-(j + 1) : ℤ))) = midNode t j := by push_cast [midNode]; /-> ⊢ -(t * (1 / 2 + -(↑j + 1))) = t * (1 / 2 + ↑j) -/ ring
    rw [coeff, coeff, norm_smul, norm_smul, ← Complex.norm_conj (integral ..), ← integral_conj]
    --> ⊢ … = 2 * π ^ 2 * ((‖1 / (2 * π)‖ * ‖∫ (x : ℝ) in Set.Ioc u (u + 2 * π), (starRingEnd ℂ) (↑(f x) * cis (-(x * (1 / 2 + ↑↑j))))‖) ^ 2 + (‖1 / (2 * π)‖ * ‖∫ (t : ℝ) in Set.Ioc u (u + 2 * π), ↑(f t) * cis (-(t * (1 / 2 + ↑(-(↑j + 1)))))‖) ^ 2)
    simp only [neg, map_mul, conj_cis, neg_neg, Complex.conj_ofReal, Int.cast_natCast, halfWave,
      midNode, mul_pow, norm_eq_abs, sq_abs]
    --> ⊢ ‖∫ (t : ℝ) in Set.Ioc u (u + 2 * π), ↑(f t) * cis (t * (1 / 2 + ↑j))‖ ^ 2 = 2 * π ^ 2 * ((1 / (2 * π)) ^ 2 * ‖∫ (x : ℝ) in Set.Ioc u (u + 2 * π), ↑(f x) * cis (x * (1 / 2 + ↑j))‖ ^ 2 + (1 / (2 * π)) ^ 2 * ‖∫ (t : ℝ) in Set.Ioc u (u + 2 * π), ↑(f t) * cis (t * (1 / 2 + ↑j))‖ ^ 2)
    field
  --> ⊢ π * … = 2 * π ^ 2 * (u + 2 * π - u)⁻¹ • ∫ (x : ℝ) in u..u + 2 * π, ‖↑(f x) * cis (-x / 2)‖ ^ 2
  · simp [intervalIntegral.integral_of_le lt.le]; /-> ⊢ … = 2 * π ^ 2 * (π⁻¹ * 2⁻¹ * ∫ (x : ℝ) in Set.Ioc u (u + 2 * π), f x ^ 2 ∂volume) -/ field

section Segments

variable (hf : Continuous f) (hg : Continuous g)
include hf hg

/-- Parseval's identity for two functions, on two segments within one period. -/
theorem hasSum_halfWave_inner (h : u ≤ a ∧ b ≤ u + 2 * π) (h' : u ≤ c ∧ d ≤ u + 2 * π) :
    HasSum (fun j => ⟪halfWave (.Ioc a b) f j, halfWave (.Ioc c d) g j⟫)
      (π * ∫ t in .Ioc a b ∩ .Ioc c d, f t * g t) := by
  let W := Set.Ioc u (u + 2 * π)
  have extend {f : ℝ → ℝ} (hf : Continuous f) {a b} (h : u ≤ a ∧ b ≤ u + 2 * π) :
      MemLp ((Set.Ioc a b).indicator f) 2 (volume.restrict W) ∧
      halfWave (.Ioc a b) f = halfWave W ((Set.Ioc a b).indicator f) := by
    refine ⟨((memLp_two_iff_integrable_sq (by fun_prop)).2 hasMean).indicator nullMeasurableSet_Ioc,
      ?_⟩
    --> ⊢ halfWave (Set.Ioc a b) f = halfWave W ((Set.Ioc a b).indicator f)
    ext j
    --> j : ℕ  ⊢ halfWave (Set.Ioc a b) f j = halfWave W ((Set.Ioc a b).indicator f) j
    simp only [halfWave, ← Complex.real_smul,
      ← Set.indicator_smul_apply_left _ f (cis <| midNode · j)]
    --> ⊢ ∫ (t : ℝ) in Set.Ioc a b, f t • cis (midNode t j) = ∫ (t : ℝ) in W, (Set.Ioc a b).indicator (fun a => f a • cis (midNode a j)) t
    rw [setIntegral_indicator measurableSet_Ioc, Set.inter_eq_right.2 (h.elim Set.Ioc_subset_Ioc)]
  obtain ⟨⟨F, e⟩, G, e'⟩ := And.intro (extend hf h) (extend hg h')
  --> F : MemLp ((Set.Ioc a b).indicator f) 2 (volume.restrict W)
  --> e : halfWave (Set.Ioc a b) f = halfWave W ((Set.Ioc a b).indicator f)
  --> G : MemLp ((Set.Ioc c d).indicator g) 2 (volume.restrict W)
  --> e' : halfWave (Set.Ioc c d) g = halfWave W ((Set.Ioc c d).indicator g)
  have wave {f : ℝ → ℝ} (h : MemLp f 2 (volume.restrict W)) (j) :
      IntegrableOn (fun t => f t * cis (midNode t j)) W :=
    (h.integrable one_le_two).ofReal.mul_bdd (c := 1) (by unfold midNode; fun_prop) (by simp)
  -- A product is a difference of two squares.
  convert ((hasSum_halfWave_sq (F.add G)).sub (hasSum_halfWave_sq (F.sub G))).div_const 4 using 1
  --> ⊢ … = fun i => (‖halfWave (Set.Ioc u (u + 2 * π)) ((Set.Ioc a b).indicator f + (Set.Ioc c d).indicator g) i‖ ^ 2 - ‖halfWave (Set.Ioc u (u + 2 * π)) ((Set.Ioc a b).indicator f - (Set.Ioc c d).indicator g) i‖ ^ 2) / 4
  · ext j
    --> j : ℕ
    --> ⊢ … = (‖halfWave (Set.Ioc u (u + 2 * π)) … j‖ ^ 2 - ‖halfWave (Set.Ioc u (u + 2 * π)) … j‖ ^ 2) / 4
    rw [e, e']
    --> ⊢ ⟪halfWave W ((Set.Ioc a b).indicator f) j, halfWave W ((Set.Ioc c d).indicator g) j⟫ = …
    simp only [halfWave, Pi.add_apply, Pi.sub_apply, Complex.ofReal_add, Complex.ofReal_sub,
      add_mul, sub_mul]
    rw [integral_add (wave F j) (wave G j), integral_sub (wave F j) (wave G j), norm_add_sq_real,
      norm_sub_sq_real]
    ring
  --> ⊢ π * … = ((π * ∫ (t : ℝ) in Set.Ioc u (u + 2 * π), ((Set.Ioc a b).indicator f + (Set.Ioc c d).indicator g) t ^ 2) - π * ∫ (t : ℝ) in Set.Ioc u (u + 2 * π), ((Set.Ioc a b).indicator f - (Set.Ioc c d).indicator g) t ^ 2) / 4
  rw [← mul_sub, ← integral_sub (F.add G).integrable_sq (F.sub G).integrable_sq, mul_div_assoc,
    ← integral_div,
    ← Set.inter_eq_right.2 (Set.inter_subset_left.trans (h.elim Set.Ioc_subset_Ioc)),
    ← setIntegral_indicator (by measurability)]
  --> ⊢ π * ∫ (x : ℝ) in Set.Ioc u (u + 2 * π), (Set.Ioc a b ∩ Set.Ioc c d).indicator (fun t => f t * g t) x = π * ∫ (a_1 : ℝ) in W, (… a_1 ^ 2 - … a_1 ^ 2) / 4
  simp only [Set.inter_indicator_mul, Pi.add_apply, Pi.sub_apply]
  --> ⊢ π * ∫ (x : ℝ) in Set.Ioc u (u + 2 * π), (Set.Ioc a b).indicator f x * (Set.Ioc c d).indicator g x = π * ∫ (a_1 : ℝ) in W, (((Set.Ioc a b).indicator f a_1 + (Set.Ioc c d).indicator g a_1) ^ 2 - ((Set.Ioc a b).indicator f a_1 - (Set.Ioc c d).indicator g a_1) ^ 2) / 4
  congr! 3; /-> ⊢ (Set.Ioc a b).indicator f x✝ * (Set.Ioc c d).indicator g x✝ = (((Set.Ioc a b).indicator f x✝ + (Set.Ioc c d).indicator g x✝) ^ 2 - ((Set.Ioc a b).indicator f x✝ - (Set.Ioc c d).indicator g x✝) ^ 2) / 4 -/ ring

/-- Parseval's identity for nested segments. The outer one may be longer than a period, as long as
it meets no image of the inner one. -/
theorem hasSum_halfWave_nested (h : c ≤ a ∧ a ≤ b ∧ b ≤ d) (h' : b ≤ c + 2 * π ∧ d ≤ a + 2 * π) :
    HasSum (fun j => ⟪halfWave (.Ioc a b) f j, halfWave (.Ioc c d) g j⟫)
      (π * ∫ t in .Ioc a b, f t * g t) := by
  convert (hasSum_halfWave_inner hf hg ⟨h.1, h'.1⟩ ⟨le_rfl, h.2.1.trans h'.1⟩).add
    (hasSum_halfWave_inner hf hg ⟨le_rfl, h.2.2.trans h'.2⟩ ⟨le_rfl, h'.2⟩) using 1
  --> ⊢ … = fun b_1 => ⟪halfWave (Set.Ioc a b) f b_1, halfWave (Set.Ioc c a) g b_1⟫ + ⟪halfWave (Set.Ioc a b) f b_1, halfWave (Set.Ioc a d) g b_1⟫
  · ext j
    --> j : ℕ
    --> ⊢ … = ⟪halfWave (Set.Ioc a b) f j, halfWave (Set.Ioc c a) g j⟫ + ⟪halfWave (Set.Ioc a b) f j, halfWave (Set.Ioc a d) g j⟫
    simp only [← inner_add_right, halfWave, midNode]
    --> ⊢ ⟪∫ (t : ℝ) in Set.Ioc a b, ↑(f t) * cis (t * (1 / 2 + ↑j)), ∫ (t : ℝ) in Set.Ioc c d, ↑(g t) * cis (t * (1 / 2 + ↑j))⟫ = ⟪∫ (t : ℝ) in Set.Ioc a b, ↑(f t) * cis (t * (1 / 2 + ↑j)), (∫ (t : ℝ) in Set.Ioc c a, ↑(g t) * cis (t * (1 / 2 + ↑j))) + ∫ (t : ℝ) in Set.Ioc a d, ↑(g t) * cis (t * (1 / 2 + ↑j))⟫
    rw [← setIntegral_union (by simp) measurableSet_Ioc hasMean hasMean,
      Set.Ioc_union_Ioc_eq_Ioc h.1 (h.2.elim le_trans)]
  --> ⊢ π * ∫ (t : ℝ) in Set.Ioc a b, f t * g t = (π * ∫ (t : ℝ) in Set.Ioc a b ∩ Set.Ioc c a, f t * g t) + π * ∫ (t : ℝ) in Set.Ioc a b ∩ Set.Ioc a d, f t * g t
  · simp [Set.Ioc_inter_Ioc, h]

end Segments

/-! ### Bessel functions -/

theorem integral_segment {E : Type} [NormedAddCommGroup E] [NormedSpace ℝ E] (F : ℝ → E)
    (hρ : 0 < ρ) (τ : ℝ) :
    ∫ t in .Ioc (τ - ρ) (τ + ρ), F t = (2 * ρ) • ∫ x, F (ρ * x + τ) ∂heightMeasure := by
  rw [mean_height, smul_smul, show 2 * ρ * 2⁻¹ = ρ by ring,
    intervalIntegral.smul_integral_comp_mul_add, ← intervalIntegral.integral_of_le (by linarith)]
  --> ⊢ ∫ (x : ℝ) in τ - ρ..τ + ρ, F x = ∫ (x : ℝ) in ρ * -1 + τ..ρ * 1 + τ, F x
  congr 1 <;> ring

/-- The transform of a Legendre polynomial, on a segment with the middle `τ`, is a Bessel
function. -/
theorem halfWave_legendre (hρ : 0 < ρ) (j : ℕ) :
    halfWave (.Ioc (τ - ρ) (τ + ρ)) (fun t => legendre l ((t - τ) / ρ)) j =
      (2 * ρ * bessel l (midNode ρ j)) • (I ^ l * cis (midNode τ j)) := by
  have e (x) : midNode (ρ * x + τ) j = midNode ρ j * x + midNode τ j := by unfold midNode; /-> ⊢ (ρ * x + τ) * (1 / 2 + ↑j) = ρ * (1 / 2 + ↑j) * x + τ * (1 / 2 + ↑j) -/ ring
  simp only [halfWave, integral_segment _ hρ, add_sub_cancel_right, mul_div_cancel_left₀ _ hρ.ne',
    e, cis_add, ← mul_assoc, integral_mul_const, Math.integral_legendre_mul_cis, Complex.real_smul]
  --> ⊢ ↑(2 * ρ) * I ^ l * ↑(bessel l (midNode ρ j)) * cis (midNode τ j) = ↑(2 * ρ * bessel l (midNode ρ j)) * I ^ l * cis (midNode τ j)
  push_cast; /-> ⊢ 2 * ↑ρ * I ^ l * ↑(bessel l (midNode ρ j)) * cis (midNode τ j) = 2 * ↑ρ * ↑(bessel l (midNode ρ j)) * I ^ l * cis (midNode τ j) -/ ring

/-- **Two Bessel functions** and a plane wave. -/
theorem hasSum_bessel_mul (hρ : 0 < ρ) (h : ρ + |τ| ≤ r) (h' : ρ + |τ| + r ≤ 2 * π) (m L : ℕ) :
    HasSum (fun j =>
        bessel m (midNode ρ j) * bessel L (midNode r j) * ⟪I ^ L, I ^ m * cis (midNode τ j)⟫)
      (π / (2 * r) * ∫ x, legendre m x * legendre L ((ρ * x + τ) / r) ∂heightMeasure) := by
  have hr : 0 < r := h.trans_lt' (by positivity)
  convert (hasSum_halfWave_nested (f := fun t => legendre m ((t - τ) / ρ))
    (g := fun t => legendre L ((t - 0) / r)) (a := τ - ρ) (b := τ + ρ) (c := 0 - r) (d := 0 + r)
    (by fun_prop) (by fun_prop) (by grind) (by grind)).div_const (4 * ρ * r) using 1
  --> ⊢ … = fun i => ⟪halfWave (Set.Ioc (τ - ρ) (τ + ρ)) (fun t => legendre m ((t - τ) / ρ)) i, halfWave (Set.Ioc (0 - r) (0 + r)) (fun t => legendre L ((t - 0) / r)) i⟫ / (4 * ρ * r)
  · ext j
    --> j : ℕ
    --> ⊢ … = ⟪halfWave (Set.Ioc (τ - ρ) (τ + ρ)) (fun t => legendre m ((t - τ) / ρ)) j, halfWave (Set.Ioc (0 - r) (0 + r)) (fun t => legendre L ((t - 0) / r)) j⟫ / (4 * ρ * r)
    rw [halfWave_legendre hρ, halfWave_legendre hr, real_inner_smul_left, real_inner_smul_right,
      real_inner_comm, show cis (midNode 0 j) = 1 by simp [midNode], mul_one]
    --> ⊢ … * ⟪I ^ m * cis (midNode τ j), I ^ L⟫ = 2 * ρ * bessel m (midNode ρ j) * (2 * r * bessel L (midNode r j) * ⟪I ^ m * cis (midNode τ j), I ^ L⟫) / (4 * ρ * r)
    field
  --> ⊢ π / (2 * r) * … = (π * ∫ (t : ℝ) in Set.Ioc (τ - ρ) (τ + ρ), legendre m ((t - τ) / ρ) * legendre L ((t - 0) / r)) / (4 * ρ * r)
  · simp only [integral_segment _ hρ, add_sub_cancel_right, mul_div_cancel_left₀ _ hρ.ne', sub_zero,
      smul_eq_mul]
    --> ⊢ … = π * (2 * ρ * ∫ (x : ℝ), legendre m x * legendre L ((ρ * x + τ) / r) ∂heightMeasure) / (4 * ρ * r)
    rw [← mul_assoc, mul_div_right_comm]
    --> ⊢ … = π * (2 * ρ) / (4 * ρ * r) * …
    congr 1; /-> ⊢ π / (2 * r) = π * (2 * ρ) / (4 * ρ * r) -/ field

theorem abs_bessel_le_one (l : ℕ) (x : ℝ) : |bessel l x| ≤ 1 := by
  have key := norm_integral_le_of_norm_le_const (f := fun c => legendre l c * cis (x * c)) (C := 1)
    (ae_height.mono fun c hc => by simpa using abs_legendre_le l (by simpa [abs_le] using hc))
  --> key : ‖∫ (x_1 : ℝ), ↑(legendre l x_1) * cis (x * x_1) ∂heightMeasure‖ ≤ 1 * heightMeasure.real Set.univ
  simpa [Math.integral_legendre_mul_cis] using key

/-- Bessel functions decay like `1 / x`. -/
theorem summable_bessel_sq (hρ : 0 < ρ) (l : ℕ) : Summable fun j => bessel l (midNode ρ j) ^ 2 := by
  obtain ⟨C, hC⟩ : ∃ C, ∀ x, |x * bessel l x| ≤ C := by
    induction l using Nat.twoStepInduction with
    --> ⊢ ∃ C, ∀ (x : ℝ), |x * bessel 0 x| ≤ C
    | zero => exact ⟨1, fun x => mul_bessel_zero x ▸ abs_sin_le_one x⟩
    | one =>
      --> ⊢ ∃ C, ∀ (x : ℝ), |x * bessel 1 x| ≤ C
      exact ⟨1 + 1, fun x => by grw [mul_bessel_one, abs_sub, abs_bessel_le_one, abs_cos_le_one]⟩
    | more l ih =>
      --> ih : ∃ C, ∀ (x : ℝ), |x * bessel l x| ≤ C;  a✝ : ∃ C, ∀ (x : ℝ), |x * bessel (l + 1) x| ≤ C
      --> ⊢ ∃ C, ∀ (x : ℝ), |x * bessel (l + 2) x| ≤ C
      refine ih.elim fun C hC => ⟨|(2 * l + 3 : ℝ)| * 1 + C, fun x => ?_⟩
      --> C : ℝ;  hC : ∀ (x : ℝ), |x * bessel l x| ≤ C;  x : ℝ  ⊢ |x * bessel (l + 2) x| ≤ |2 * ↑l + 3| * 1 + C
      grw [eq_sub_of_add_eq' ((mul_add ..).symm.trans (bessel_recurrence l x)), abs_sub, hC,
        abs_mul, abs_bessel_le_one]
  refine .of_nonneg_of_le (fun _ => sq_nonneg _) (fun j => ?_)
    (((summable_one_div_nat_add_rpow (1 / 2) 2).2 one_lt_two).mul_left (C ^ 2 / ρ ^ 2))
  --> j : ℕ  ⊢ bessel l (midNode ρ j) ^ 2 ≤ C ^ 2 / ρ ^ 2 * (1 / |↑j + 1 / 2| ^ 2)
  grw [← pow_le_pow_left₀ (abs_nonneg _) (hC (midNode ρ j)) 2, rpow_two, sq_abs, sq_abs]
  --> ⊢ bessel l (midNode ρ j) ^ 2 ≤ (midNode ρ j * bessel l (midNode ρ j)) ^ 2 / ρ ^ 2 * (1 / (↑j + 1 / 2) ^ 2)
  generalize bessel l _ = y
  --> y : ℝ  ⊢ y ^ 2 ≤ (midNode ρ j * y) ^ 2 / ρ ^ 2 * (1 / (↑j + 1 / 2) ^ 2)
  exact le_of_eq (by unfold midNode; /-> ⊢ y ^ 2 = (ρ * (1 / 2 + ↑j) * y) ^ 2 / ρ ^ 2 * (1 / (↑j + 1 / 2) ^ 2) -/ field)

theorem inner_I_pow (L z : ℕ) : ⟪I ^ L, I ^ (L + 2 * z)⟫ = (-1) ^ z := by
  rw [pow_add, pow_mul, Complex.I_sq, mul_comm, show (-1 : ℂ) ^ z = ((-1) ^ z : ℝ) by simp,
    ← Complex.real_smul, real_inner_smul_right]
  --> ⊢ (-1) ^ z * ⟪I ^ L, I ^ L⟫ = (-1) ^ z
  simp

/-- **Three Bessel functions.** If the order `L` is below `m + n`, then their sum vanishes. We
average the plane wave of `hasSum_bessel_mul` over a third Legendre polynomial. -/
theorem hasSum_bessel_triple {z : ℕ} (hρ : 0 < ρ) (hρ' : 0 < ρ') (h : ρ + ρ' ≤ r)
    (h' : ρ + ρ' + r ≤ 2 * π) (hz : m + n = L + 2 * z) :
    HasSum (fun j => bessel m (midNode ρ j) * bessel n (midNode ρ' j) * bessel L (midNode r j))
      (if z = 0 then π / (2 * r) * (legendreLead (m + n) * (m + n).choose m * (ρ / r) ^ m *
          (ρ' / r) ^ n * (legendreMoment m m * legendreMoment n n))
        else 0) := by
  obtain ⟨p, hp, lead, e⟩ := exists_legendre L
  --> p : ℝ[X];  hp : p.natDegree ≤ L;  lead : p.coeff L = legendreLead L
  --> e : ∀ (x : ℝ), Polynomial.eval x p = legendre L x
  have arm {y} (hy : y ∈ Set.Icc (-1) 1) : |ρ' * y| ≤ ρ' := by
    grw [abs_mul, abs_le.2 hy, abs_of_pos hρ', mul_one]
  have product (x y : ℝ) : |x * y| ≤ x ^ 2 + y ^ 2 := by
    rw [abs_le]; /-> ⊢ -(x ^ 2 + y ^ 2) ≤ x * y ∧ x * y ≤ x ^ 2 + y ^ 2 -/ constructor <;> linarith [sq_nonneg (x + y), sq_nonneg (x - y)]
  have key := hasSum_integral_of_dominated_convergence
    (fun j _ => bessel m (midNode ρ j) ^ 2 + bessel L (midNode r j) ^ 2)
    (fun _ => by unfold midNode; fun_prop) (fun j => ae_height.mono fun y hy => by
      --> j : ℕ;  y : ℝ;  hy : y ∈ Set.Icc (-1) 1
      --> ⊢ ‖legendre n y * (bessel m (midNode ρ j) * bessel L (midNode r j) * ⟪I ^ L, I ^ m * cis (midNode (ρ' * y) j)⟫)‖ ≤ bessel m (midNode ρ j) ^ 2 + bessel L (midNode r j) ^ 2
      grw [norm_eq_abs, abs_mul, abs_legendre_le n (by simpa [abs_le] using hy), abs_mul,
        abs_real_inner_le_norm]
      --> ⊢ 1 * (|…| * (‖I ^ L‖ * ‖I ^ m * cis (midNode (ρ' * y) j)‖)) ≤ …
      simp only [norm_mul, norm_pow, Complex.norm_I, norm_cis, one_pow, one_mul, mul_one]
      --> ⊢ |bessel m (midNode ρ j) * bessel L (midNode r j)| ≤ bessel m (midNode ρ j) ^ 2 + bessel L (midNode r j) ^ 2
      exact product _ _)
    (.of_forall fun _ => (summable_bessel_sq hρ m).add (summable_bessel_sq (by linarith) L))
    (integrable_const _) (ae_height.mono fun y hy =>
      (hasSum_bessel_mul (τ := ρ' * y) (r := r) hρ
        (by grw [arm hy, h]) (by grw [arm hy, h']) m L).mul_left (legendre n y))
  -- In each term the mean is Rayleigh's integral, and in the sum it is that of a polynomial.
  --> key : HasSum (fun n_1 => ∫ (a : ℝ), legendre n a * (bessel m (midNode ρ n_1) * bessel L (midNode r n_1) * ⟪I ^ L, I ^ m * cis (midNode (ρ' * a) n_1)⟫) ∂heightMeasure) (∫ (a : ℝ), legendre n a * (π / (2 * r) * ∫ (x : ℝ), legendre m x * legendre L ((ρ * x + ρ' * a) / r) ∂heightMeasure) ∂heightMeasure)
  convert key.div_const ((-1) ^ z) using 1
  --> ⊢ … = fun i => (∫ (a : ℝ), legendre n a * (bessel m (midNode ρ i) * bessel L (midNode r i) * ⟪I ^ L, I ^ m * cis (midNode (ρ' * a) i)⟫) ∂heightMeasure) / (-1) ^ z
  · ext j
    --> j : ℕ
    --> ⊢ … = (∫ (a : ℝ), legendre n a * (bessel m (midNode ρ j) * bessel L (midNode r j) * ⟪I ^ L, I ^ m * cis (midNode (ρ' * a) j)⟫) ∂heightMeasure) / (-1) ^ z
    have wave (y) : legendre n y * ⟪I ^ L, I ^ m * cis (midNode (ρ' * y) j)⟫ =
        ⟪I ^ L, I ^ m * (legendre n y * cis (midNode ρ' j * y))⟫ := by
      rw [← real_inner_smul_right, Complex.real_smul, mul_left_comm, midNode, midNode,
        mul_right_comm]
    simp only [mul_left_comm (legendre n _), wave, integral_const_mul]
    --> ⊢ … = (… * ∫ (a : ℝ), ⟪I ^ L, I ^ m * (↑(legendre n a) * cis (midNode ρ' j * a))⟫ ∂heightMeasure) / (-1) ^ z
    rw [integral_inner hasMean, integral_const_mul, Math.integral_legendre_mul_cis, ← mul_assoc,
      ← pow_add, mul_comm (I ^ _), ← Complex.real_smul, real_inner_smul_right, hz, inner_I_pow]
    --> ⊢ … = … * (bessel n (midNode ρ' j) * (-1) ^ z) / (-1) ^ z
    field
  --> ⊢ … = (∫ (a : ℝ), legendre n a * (π / (2 * r) * ∫ (x : ℝ), legendre m x * legendre L ((ρ * x + ρ' * a) / r) ∂heightMeasure) ∂heightMeasure) / (-1) ^ z
  simp only [mul_left_comm (legendre n _), integral_const_mul, add_div, mul_div_right_comm _ _ r,
    ← e]
  --> ⊢ … = (π / (2 * r) * ∫ (a : ℝ), legendre n a * ∫ (x : ℝ), legendre m x * Polynomial.eval (ρ / r * x + ρ' / r * a) p ∂heightMeasure ∂heightMeasure) / (-1) ^ z
  rw [mean_polynomial_add (by omega)]
  --> ⊢ … = π / (2 * r) * (p.coeff (m + n) * ↑((m + n).choose m) * (ρ / r) ^ m * (ρ' / r) ^ n * (legendreMoment m m * legendreMoment n n)) / (-1) ^ z
  split
  --> h✝ : z = 0
  --> ⊢ π / (2 * r) * (legendreLead (m + n) * ↑((m + n).choose m) * (ρ / r) ^ m * (ρ' / r) ^ n * (legendreMoment m m * legendreMoment n n)) = π / (2 * r) * (p.coeff (m + n) * ↑((m + n).choose m) * (ρ / r) ^ m * (ρ' / r) ^ n * (legendreMoment m m * legendreMoment n n)) / (-1) ^ z
  · simp_all
  --> h✝ : ¬z = 0
  --> ⊢ 0 = π / (2 * r) * (p.coeff (m + n) * ↑((m + n).choose m) * (ρ / r) ^ m * (ρ' / r) ^ n * (legendreMoment m m * legendreMoment n n)) / (-1) ^ z
  · simp [p.coeff_eq_zero_of_natDegree_lt (n := m + n) (by omega)]

end Jellium.Sharp.Grid

end

end Jellium.Upper.Sharp.Quadrature.Neumann

section Jellium.Upper.Sharp.Quadrature.Multipole

/-!
# The energy of two distant charges

A partial wave of degree `l`, of a charge within a sphere, is a series in the Bessel functions of
the orders `l`, `l + 2`, …, which are orthonormal. Outside the sphere only the first term acts, as a
multipole. So we project on that series, and Bessel's inequality bounds the charge that lies
outside.

A *source* is such a partial wave, as a sequence in `ℓ²` at the wave numbers of `Neumann.lean`. The
two charges have the degrees `l` and `k`, and the direction between them has the degree `L`.

## Main statements

* `isSource_point` and `isSource_projection`: the series of a point charge, and of any sequence.
* `IsSource.abs_sub_le`: the energy of two sources.
* `WaveTable.meanSq_le`: the mean square of a whole table on a sphere.
-/

open MeasureTheory Finset Real Jellium.Math Jellium.Kick Jellium.Dipoles
open Complex (I)
open scoped Shortcuts ComplexConjugate RealInnerProductSpace lp

noncomputable section

namespace Jellium.Sharp.Grid

variable {l k L J n : ℕ} {ρ ρ' r q q' N N' ε ε' : ℝ} {α β : ℕ → ℝ}

/-! ### Products of Legendre polynomials -/

/-- The share of the degree `L` in the product of two Legendre polynomials. -/
def legendreShare (l k L : ℕ) : ℝ :=
  (2 * L + 1) * Math.intervalMean fun c => legendre L c * (legendre l c * legendre k c)

theorem legendre_mul (l k : ℕ) {c : ℝ} (hc : c ∈ Set.Icc (-1) 1) :
    legendre l c * legendre k c = ∑ L ∈ range (l + k + 1), legendreShare l k L * legendre L c := by
  refine (((Math.isPolynomial_legendre l).mul (Math.isPolynomial_legendre k)).expand
    (lt_add_one _) hc).trans (sum_congr rfl fun L _ => ?_)
  --> L : ℕ;  x✝ : L ∈ range (l + k + 1)
  --> ⊢ (intervalMean fun y => zonal L y * (legendre l y * legendre k y)) * zonal L c = legendreShare l k L * legendre L c
  simp only [zonal, mul_assoc _ (legendre L _), Math.intervalMean_const_mul]
  --> ⊢ (√(2 * ↑L + 1) * intervalMean fun x => legendre L x * (legendre l x * legendre k x)) * (√(2 * ↑L + 1) * legendre L c) = legendreShare l k L * legendre L c
  rw [mul_mul_mul_comm, mul_self_sqrt (by positivity), legendreShare, mul_assoc]

/-- A share is a sum of squares of Gaunt's coefficients. -/
theorem legendreShare_nonneg (l k L : ℕ) : 0 ≤ legendreShare l k L := by
  have key := (sum_nonneg fun _ _ => mul_self_nonneg _).trans_eq (Sea.sum_gaunt_mul l k L L)
  --> key : 0 ≤ if L = L then intervalMean fun c => legendre L c * ((2 * ↑l + 1) * legendre l c * ((2 * ↑k + 1) * legendre k c)) else 0
  simp only [↓reduceIte, mul_mul_mul_comm (2 * l + 1 : ℝ), mul_left_comm (legendre L _) (_ * _),
    Math.intervalMean_const_mul] at key
  --> key : 0 ≤ (2 * ↑l + 1) * (2 * ↑k + 1) * intervalMean fun x => legendre L x * (legendre l x * legendre k x)
  exact mul_nonneg (by positivity) (nonneg_of_mul_nonneg_right key (by positivity))

theorem legendreShare_odd (h : Odd (L + (l + k))) : legendreShare l k L = 0 := by
  have key := Math.intervalMean_comp_neg fun c => legendre L c * (legendre l c * legendre k c)
  --> key : (intervalMean fun x => legendre L (-x) * (legendre l (-x) * legendre k (-x))) = intervalMean fun c => legendre L c * (legendre l c * legendre k c)
  simp only [Sea.legendre_neg, mul_mul_mul_comm ((-1 : ℝ) ^ _), ← pow_add, h.neg_one_pow,
    Math.intervalMean_const_mul] at key
  --> key : (-1 * intervalMean fun x => legendre L x * (legendre l x * legendre k x)) = …
  exact mul_eq_zero_of_right _ (by linarith)

theorem legendreShare_top (l k : ℕ) :
    legendreShare l k (l + k) = legendreLead l * legendreLead k / legendreLead (l + k) := by
  obtain ⟨⟨p, hp, lp, ep⟩, q, hq, lq, eq⟩ := And.intro (exists_legendre l) (exists_legendre k)
  --> p : Polynomial ℝ;  hp : p.natDegree ≤ l;  lp : p.coeff l = legendreLead l
  --> ep : ∀ (x : ℝ), Polynomial.eval x p = legendre l x;  q : Polynomial ℝ;  hq : q.natDegree ≤ k
  --> lq : q.coeff k = legendreLead k;  eq : ∀ (x : ℝ), Polynomial.eval x q = legendre k x
  simp only [legendreShare, intervalMean_eq_integral, ← ep, ← eq, ← Polynomial.eval_mul]
  --> ⊢ (2 * ↑(l + k) + 1) * ∫ (c : ℝ), legendre (l + k) c * Polynomial.eval c (p * q) ∂heightMeasure = …
  rw [mean_polynomial (Polynomial.natDegree_mul_le_of_le hp hq), legendreMoment_self,
    Polynomial.coeff_mul_add_eq_of_natDegree_le hp hq, lp, lq]
  --> ⊢ (2 * ↑(l + k) + 1) * (legendreLead l * legendreLead k * (1 / (2 * ↑(l + k) + 1) / legendreLead (l + k))) = …
  field

/-! ### Neumann series -/

/-- The Bessel function of order `n` for a sphere of radius `ρ`, as a unit vector. -/
def neumann (hρ : 0 < ρ) (n : ℕ) : ℓ²(ℕ, ℝ) :=
  (√(2 / π * ρ) * √(2 * n + 1)) •
    ⟨fun j => bessel n (midNode ρ j), memℓp_gen (by simpa using summable_bessel_sq hρ n)⟩

theorem neumann_apply (hρ : 0 < ρ) (n j : ℕ) :
    neumann hρ n j = √(2 / π * ρ) * rayleigh n (midNode ρ j) := mul_assoc ..

/-- Orders of one parity are orthonormal, just like their Legendre polynomials. -/
theorem orthonormal_neumann (hρ : 0 < ρ) (h : ρ ≤ π) (l : ℕ) :
    Orthonormal ℝ fun i => neumann hρ (l + 2 * i) := by
  refine orthonormal_iff_ite.2 fun i i' => ?_
  --> i i' : ℕ  ⊢ ⟪neumann hρ (l + 2 * i), neumann hρ (l + 2 * i')⟫ = if i = i' then 1 else 0
  wlog le : i ≤ i' generalizing i i'
  --> this : ∀ (i i' : ℕ), i ≤ i' → ⟪neumann hρ (l + 2 * i), neumann hρ (l + 2 * i')⟫ = if i = i' then 1 else 0
  --> le : ¬i ≤ i'
  · rw [real_inner_comm, this i' i (by omega)]; /-> ⊢ (if i' = i then 1 else 0) = if i = i' then 1 else 0 -/ simp only [eq_comm]
  --> le : i ≤ i'
  obtain ⟨z, rfl⟩ := exists_add_of_le le
  --> z : ℕ;  le : i ≤ i + z
  --> ⊢ ⟪neumann hρ (l + 2 * i), neumann hρ (l + 2 * (i + z))⟫ = if i = i + z then 1 else 0
  rw [mul_add, ← add_assoc]
  --> ⊢ ⟪neumann hρ (l + 2 * i), neumann hρ (l + 2 * i + 2 * z)⟫ = if i = i + z then 1 else 0
  generalize l + 2 * i = n
  --> n : ℕ  ⊢ ⟪neumann hρ n, neumann hρ (n + 2 * z)⟫ = if i = i + z then 1 else 0
  have key := hasSum_bessel_mul (τ := 0) (r := ρ) hρ (by simp) (by grind) (n + 2 * z) n
  --> key : HasSum (fun j => bessel (n + 2 * z) (midNode ρ j) * bessel n (midNode ρ j) * ⟪I ^ n, I ^ (n + 2 * z) * cis (midNode 0 j)⟫) (π / (2 * ρ) * ∫ (x : ℝ), legendre (n + 2 * z) x * legendre n ((ρ * x + 0) / ρ) ∂heightMeasure)
  simp only [show ∀ j, cis (midNode 0 j) = 1 by simp [midNode], mul_one, inner_I_pow, add_zero,
    mul_div_cancel_left₀ _ hρ.ne', mean_legendre_mul] at key
  --> key : HasSum (fun j => … * (-1) ^ z) (π / (2 * ρ) * if n + 2 * z = n then 1 / (2 * ↑(n + 2 * z) + 1) else 0)
  refine (lp.hasSum_inner _ _).unique ?_
  --> ⊢ HasSum (fun i => ⟪↑(neumann hρ n) i, ↑(neumann hρ (n + 2 * z)) i⟫) (if i = i + z then 1 else 0)
  convert key.mul_left (√(2 / π * ρ) ^ 2 * (√(2 * n + 1) * √(2 * (n + 2 * z : ℕ) + 1)) / (-1) ^ z)
    using 1
  --> ⊢ … = fun i => √(2 / π * ρ) ^ 2 * (√(2 * ↑n + 1) * √(2 * ↑(n + 2 * z) + 1)) / (-1) ^ z * (bessel (n + 2 * z) (midNode ρ i) * bessel n (midNode ρ i) * (-1) ^ z)
  · ext j; simp only [neumann_apply, rayleigh, RCLike.inner_apply, conj_trivial]; /-> j : ℕ  ⊢ √(2 / π * ρ) * (√(2 * ↑(n + 2 * z) + 1) * bessel (n + 2 * z) (midNode ρ j)) * (√(2 / π * ρ) * (√(2 * ↑n + 1) * bessel n (midNode ρ j))) = … * (bessel (n + 2 * z) (midNode ρ j) * bessel n (midNode ρ j) * (-1) ^ z) -/ field
  --> ⊢ (if i = i + z then 1 else 0) = √(2 / π * ρ) ^ 2 * (√(2 * ↑n + 1) * √(2 * ↑(n + 2 * z) + 1)) / (-1) ^ z * (π / (2 * ρ) * if n + 2 * z = n then 1 / (2 * ↑(n + 2 * z) + 1) else 0)
  obtain rfl | ne := eq_or_ne z 0
  --> le : i ≤ i + 0
  --> key : HasSum (fun j => bessel (n + 2 * 0) (midNode ρ j) * bessel n (midNode ρ j) * (-1) ^ 0) (π / (2 * ρ) * if n + 2 * 0 = n then 1 / (2 * ↑(n + 2 * 0) + 1) else 0)
  --> ⊢ (if i = i + 0 then 1 else 0) = √(2 / π * ρ) ^ 2 * (√(2 * ↑n + 1) * √(2 * ↑(n + 2 * 0) + 1)) / (-1) ^ 0 * (π / (2 * ρ) * if n + 2 * 0 = n then 1 / (2 * ↑(n + 2 * 0) + 1) else 0)
  · simp only [mul_zero, add_zero, ↓reduceIte]
    --> ⊢ 1 = √(2 / π * ρ) ^ 2 * (√(2 * ↑n + 1) * √(2 * ↑n + 1)) / (-1) ^ 0 * (π / (2 * ρ) * (1 / (2 * ↑n + 1)))
    rw [sq_sqrt (by positivity), mul_self_sqrt (by positivity)]
    --> ⊢ 1 = 2 / π * ρ * (2 * ↑n + 1) / (-1) ^ 0 * (π / (2 * ρ) * (1 / (2 * ↑n + 1)))
    field
  --> ne : z ≠ 0
  · simp [ne]

/-- The energy of two unit multipoles at the distance `r`. -/
def poleEnergy (l k : ℕ) (r : ℝ) : ℝ :=
  (l + k).choose l / legendreShare l k (l + k) / r ^ (l + k + 1)

/-- The unit vectors of two distant spheres interact like multipoles if the degree `L` is the sum of
their orders, and not at all if it is less. -/
theorem hasSum_neumann {z : ℕ} (hρ : 0 < ρ) (hρ' : 0 < ρ')
    (h : ρ + ρ' ≤ r) (h' : ρ + ρ' + r ≤ 2 * π) (hz : l + k = L + 2 * z) :
    HasSum (fun j => neumann hρ l j * neumann hρ' k j * bessel L (midNode r j))
      (if z = 0 then
        poleEnergy l k r * (√(ρ / (2 * l + 1)) * ρ ^ l * (√(ρ' / (2 * k + 1)) * ρ' ^ k))
        else 0) := by
  have root (ρ : ℝ) (n : ℕ) :
      √(2 / π * ρ) * √(2 * n + 1) = √(2 / π) * (√(ρ / (2 * n + 1)) * (2 * n + 1)) := by
    rw [sqrt_mul (by positivity), sqrt_div' ρ (by positivity), mul_assoc, div_mul_comm, div_sqrt,
      mul_comm √ρ]
  convert (hasSum_bessel_triple hρ hρ' h h' hz).mul_left
    (√(2 / π * ρ) * √(2 * l + 1) * (√(2 / π * ρ') * √(2 * k + 1))) using 1
  --> ⊢ … = fun i => √(2 / π * ρ) * √(2 * ↑l + 1) * (√(2 / π * ρ') * √(2 * ↑k + 1)) * (bessel l (midNode ρ i) * bessel k (midNode ρ' i) * bessel L (midNode r i))
  · ext j; simp only [neumann_apply, rayleigh]; /-> j : ℕ  ⊢ √(2 / π * ρ) * (√(2 * ↑l + 1) * bessel l (midNode ρ j)) * (√(2 / π * ρ') * (√(2 * ↑k + 1) * bessel k (midNode ρ' j))) * bessel L (midNode r j) = … * (bessel l (midNode ρ j) * bessel k (midNode ρ' j) * bessel L (midNode r j)) -/ ring
  --> ⊢ … = √(2 / π * ρ) * √(2 * ↑l + 1) * (√(2 / π * ρ') * √(2 * ↑k + 1)) * if z = 0 then π / (2 * r) * (legendreLead (l + k) * ↑((l + k).choose l) * (ρ / r) ^ l * (ρ' / r) ^ k * (legendreMoment l l * legendreMoment k k)) else 0
  rw [root, root, mul_mul_mul_comm √(2 / π), mul_self_sqrt (by positivity), mul_ite_zero]
  --> ⊢ … = if z = 0 then 2 / π * (√(ρ / (2 * ↑l + 1)) * (2 * ↑l + 1) * (√(ρ' / (2 * ↑k + 1)) * (2 * ↑k + 1))) * (π / (2 * r) * …) else 0
  simp only [poleEnergy, legendreMoment_self, legendreShare_top, div_pow, pow_add]
  --> ⊢ (if z = 0 then ↑((l + k).choose l) / (legendreLead l * legendreLead k / legendreLead (l + k)) / (r ^ l * r ^ k * r ^ 1) * … else 0) = if z = 0 then … * (π / (2 * r) * (… * (ρ ^ l / r ^ l) * (ρ' ^ k / r ^ k) * (1 / (2 * ↑l + 1) / legendreLead l * (1 / (2 * ↑k + 1) / legendreLead k)))) else 0
  congr 1; field

/-- The first `J` terms of a sequence. -/
def padded (J : ℕ) (α : ℕ → ℝ) : ℓ²(ℕ, ℝ) := ∑ j ∈ range J, lp.single 2 j (α j)

theorem padded_apply (j : ℕ) : padded J α j = if j < J then α j else 0 := by
  rw [padded, lp.coeFn_sum]; /-> ⊢ (∑ i ∈ range J, ↑(lp.single 2 i (α i))) j = if j < J then α j else 0 -/ simp

theorem inner_padded (x : ℓ²(ℕ, ℝ)) : ⟪padded J α, x⟫ = ∑ j ∈ range J, α j * x j := by
  simp [padded, sum_inner, lp.inner_single_left, mul_comm]

theorem norm_padded : ‖padded J α‖ = √(∑ j ∈ range J, α j ^ 2) := by
  rw [norm_eq_sqrt_real_inner, inner_padded]
  --> ⊢ √(∑ j ∈ range J, α j * ↑(padded J α) j) = √(∑ j ∈ range J, α j ^ 2)
  exact congrArg _ (sum_congr rfl fun j hj => by simp_all [padded_apply, sq])

/-- The first `J` terms of `α` begin a sequence of norm at most `N`, which `ends` there or not. Up
to `ε`, it is the partial wave `l` of a charge within the radius `ρ`, with the multipole `q`. -/
def IsSource (J : ℕ) (α : ℕ → ℝ) (ends : Prop) (l : ℕ) (ρ q N ε : ℝ) : Prop :=
  ∃ (x : ℓ²(ℕ, ℝ)) (hρ : 0 < ρ) (n : ℕ) (c : ℕ → ℝ), (∀ j < J, x j = α j) ∧
    (ends → ∀ j ≥ J, x j = 0) ∧ (if n = 0 then 0 else c 0) * √(ρ / (2 * l + 1)) * ρ ^ l = q ∧
    ‖x‖ ≤ N ∧ ‖x - ∑ i ∈ range n, c i • neumann hρ (l + 2 * i)‖ ≤ ε

section Rounded

variable (hρ : 0 < ρ) (h : ρ ≤ π) {w : ℕ → ℕ → ℝ} {δ : ℝ}
  (hw : ∀ n, ∀ j < J, |w n j - rayleigh n (midNode ρ j)| ≤ δ)
include hρ h hw

/-- A point charge lies on one sphere, so it misses only the rounding `δ` of its waves `w`. -/
theorem isSource_point (hδ : 0 ≤ δ) {t : ℝ} (hα : ∀ j < J, α j = t * w l j) :
    IsSource J α False l ρ (t / √(2 / π * ρ) * √(ρ / (2 * l + 1)) * ρ ^ l)
      (|t / √(2 / π * ρ)| + √J * (|t| * δ)) (√J * (|t| * δ)) := by
  have small : ‖padded J fun j => t * (w l j - rayleigh l (midNode ρ j))‖ ≤ √J * (|t| * δ) := by
    rw [norm_padded, sqrt_le_left (by positivity), mul_pow, sq_sqrt J.cast_nonneg]
    --> ⊢ ∑ j ∈ range J, (t * (w l j - rayleigh l (midNode ρ j))) ^ 2 ≤ ↑J * (|t| * δ) ^ 2
    refine (sum_le_card_nsmul _ _ ((|t| * δ) ^ 2) fun j hj => ?_).trans (by simp)
    --> j : ℕ;  hj : j ∈ range J  ⊢ (t * (w l j - rayleigh l (midNode ρ j))) ^ 2 ≤ (|t| * δ) ^ 2
    grw [← sq_abs, abs_mul, hw l j (mem_range.1 hj)]
  refine ⟨(t / √(2 / π * ρ)) • neumann hρ (l + 2 * 0) + _, hρ, 1, fun _ => t / √(2 / π * ρ),
    fun j hj => ?_, nofun, rfl, norm_add_le_of_le ?_ small, ?_⟩
  --> j : ℕ;  hj : j < J
  --> ⊢ ↑((t / √(2 / π * ρ)) • neumann hρ (l + 2 * 0) + padded J fun j => t * (w l j - rayleigh l (midNode ρ j))) j = α j
  · simp only [lp.coeFn_add, lp.coeFn_smul, Pi.add_apply, Pi.smul_apply, smul_eq_mul, neumann_apply,
      padded_apply, hj, hα, ↓reduceIte, mul_zero, add_zero]
    --> ⊢ t / √(2 / π * ρ) * (√(2 / π * ρ) * rayleigh l (midNode ρ j)) + … = t * w l j
    field
  --> ⊢ ‖(t / √(2 / π * ρ)) • neumann hρ (l + 2 * 0)‖ ≤ |t / √(2 / π * ρ)|
  · rw [norm_smul, (orthonormal_neumann hρ h l).1 0, mul_one, norm_eq_abs]
  --> ⊢ ‖((t / √(2 / π * ρ)) • neumann hρ (l + 2 * 0) + padded J fun j => t * (w l j - rayleigh l (midNode ρ j))) - ∑ i ∈ range 1, (fun x => t / √(2 / π * ρ)) i • neumann hρ (l + 2 * i)‖ ≤ √↑J * (|t| * δ)
  · rwa [sum_range_one, add_sub_cancel_left]

/-- **Bessel's inequality**, for any sequence and the first `n` terms of its series. -/
theorem isSource_projection (α : ℕ → ℝ) (l n : ℕ) :
    letI c (i : ℕ) := √(2 / π * ρ) * ∑ j ∈ range J, α j * w (l + 2 * i) j
    IsSource J α True l ρ ((if n = 0 then 0 else c 0) * √(ρ / (2 * l + 1)) * ρ ^ l)
      √(∑ j ∈ range J, α j ^ 2) √(∑ j ∈ range J, α j ^ 2 -
        ∑ i ∈ range n, |c i| * (|c i| - 2 * (√(2 / π * ρ) * ((∑ j ∈ range J, |α j|) * δ)))) := by
  let c (i : ℕ) := √(2 / π * ρ) * ∑ j ∈ range J, α j * w (l + 2 * i) j
  have near (i) : |c i - ⟪padded J α, neumann hρ (l + 2 * i)⟫| ≤
      √(2 / π * ρ) * ((∑ j ∈ range J, |α j|) * δ) := by
    simp only [c, inner_padded, neumann_apply, mul_left_comm (α _), ← mul_sum, ← mul_sub,
      ← sum_sub_distrib, sum_mul]
    --> ⊢ |√(2 / π * ρ) * ∑ x ∈ range J, α x * (w (l + 2 * i) x - rayleigh (l + 2 * i) (midNode ρ x))| ≤ √(2 / π * ρ) * ∑ i ∈ range J, |α i| * δ
    exact norm_mul_le_of_le (norm_of_nonneg (sqrt_nonneg _)).le
      (norm_sum_le_of_le _ fun j hj => norm_mul_le_of_le le_rfl (hw _ j (mem_range.1 hj)))
  refine ⟨padded J α, hρ, n, c, by grind [padded_apply], by grind [padded_apply], rfl,
    norm_padded.le, le_sqrt_of_sq_le ?_⟩
  --> ⊢ ‖padded J α - ∑ i ∈ range n, c i • neumann hρ (l + 2 * i)‖ ^ 2 ≤ ∑ j ∈ range J, α j ^ 2 - …
  rw [norm_sub_sq_real, norm_padded, sq_sqrt (by positivity), ← real_inner_self_eq_norm_sq,
    (orthonormal_neumann hρ h l).inner_sum, inner_sum, sub_add, mul_sum, ← sum_sub_distrib]
  --> ⊢ ∑ j ∈ range J, α j ^ 2 - ∑ x ∈ range n, (2 * ⟪padded J α, c x • neumann hρ (l + 2 * x)⟫ - (starRingEnd ℝ) (c x) * c x) ≤ …
  refine sub_le_sub_left (sum_le_sum fun i _ => ?_) _
  --> i : ℕ;  x✝ : i ∈ range n
  --> ⊢ … ≤ 2 * ⟪padded J α, c i • neumann hρ (l + 2 * i)⟫ - (starRingEnd ℝ) (c i) * c i
  grw [← near i, real_inner_smul_right, conj_trivial, mul_sub, mul_left_comm, abs_mul_abs_self,
    ← abs_mul, ← le_abs_self]
  --> ⊢ … * … - 2 * ((fun i => √(2 / π * ρ) * ∑ j ∈ range J, α j * w (l + 2 * i) j) i * (c i - ⟪padded J α, neumann hρ (l + 2 * i)⟫)) ≤ 2 * (c i * ⟪padded J α, neumann hρ (l + 2 * i)⟫) - c i * c i
  simp only [c]; /-> ⊢ (√(2 / π * ρ) * …) * (√(2 / π * ρ) * …) - 2 * ((√(2 / π * ρ) * …) * (√(2 / π * ρ) * ∑ j ∈ range J, α j * w (l + 2 * i) j - …)) ≤ 2 * ((√(2 / π * ρ) * ∑ j ∈ range J, α j * w (l + 2 * i) j) * …) - (√(2 / π * ρ) * ∑ j ∈ range J, α j * w (l + 2 * i) j) * (√(2 / π * ρ) * ∑ j ∈ range J, α j * w (l + 2 * i) j) -/ linarith

end Rounded

/-- **The energy of two sources** whose spheres don't overlap, at the distance `r`. Only the highest
degree `L` of that direction survives. -/
theorem IsSource.abs_sub_le {P Q : Prop} {z : ℕ} (hα : IsSource J α P l ρ q N ε)
    (hβ : IsSource J β Q k ρ' q' N' ε') (ends : P ∨ Q) (h : ρ + ρ' ≤ r) (h' : ρ + ρ' + r ≤ 2 * π)
    (hz : l + k = L + 2 * z) :
    |∑ j ∈ range J, α j * β j * bessel L (midNode r j) -
        (if z = 0 then poleEnergy l k r else 0) * (q * q')| ≤
      ε * N' + (N + ε) * ε' := by
  obtain ⟨⟨x, hρ, n, c, ex, zx, rfl, nx, dx⟩, y, hρ', n', c', ey, zy, rfl, ny, dy⟩ :=
    And.intro hα hβ
  -- The energy is a bilinear form of norm at most 1, so each rest costs only its norm times the
  -- other's.
  --> x : ↥(lp (fun x => ℝ) 2);  hρ : 0 < ρ;  n : ℕ;  c : ℕ → ℝ;  ex : ∀ j < J, ↑x j = α j
  --> zx : P → ∀ j ≥ J, ↑x j = 0
  --> hα : IsSource J α P l ρ ((if n = 0 then 0 else c 0) * √(ρ / (2 * ↑l + 1)) * ρ ^ l) N ε;  nx : ‖x‖ ≤ N
  --> dx : ‖x - ∑ i ∈ range n, c i • neumann hρ (l + 2 * i)‖ ≤ ε;  y : ↥(lp (fun x => ℝ) 2);  hρ' : 0 < ρ'
  --> n' : ℕ;  c' : ℕ → ℝ;  ey : ∀ j < J, ↑y j = β j;  zy : Q → ∀ j ≥ J, ↑y j = 0
  --> hβ : IsSource J β Q k ρ' ((if n' = 0 then 0 else c' 0) * √(ρ' / (2 * ↑k + 1)) * ρ' ^ k) N' ε'
  --> ny : ‖y‖ ≤ N';  dy : ‖y - ∑ i ∈ range n', c' i • neumann hρ' (k + 2 * i)‖ ≤ ε'
  --> ⊢ |… - … * ((if n = 0 then 0 else c 0) * √(ρ / (2 * ↑l + 1)) * ρ ^ l * ((if n' = 0 then 0 else c' 0) * √(ρ' / (2 * ↑k + 1)) * ρ' ^ k))| ≤ ε * N' + (N + ε) * ε'
  obtain ⟨M, one, series⟩ : ∃ M : ℓ²(ℕ, ℝ) →L[ℝ] ℓ²(ℕ, ℝ),
      ‖M‖ ≤ 1 ∧ ∀ x y : ℓ²(ℕ, ℝ), HasSum (fun j => x j * y j * bessel L (midNode r j)) ⟪x, M y⟫ :=
    ⟨lp.mapCLM 2 (fun j => bessel L (midNode r j) • .id ℝ ℝ) zero_le_one
        (by simp [norm_smul, abs_bessel_le_one]),
      lp.norm_mapCLM_le .., fun x y => (lp.hasSum_inner x _).congr_fun fun j => by simp; /-> ex : ∀ j < J, ↑x✝ j = α j;  zx : P → ∀ j ≥ J, ↑x✝ j = 0;  nx : ‖x✝‖ ≤ N;  dx : ‖x✝ - ∑ i ∈ range n, c i • neumann hρ (l + 2 * i)‖ ≤ ε;  ey : ∀ j < J, ↑y✝ j = β j;  zy : Q → ∀ j ≥ J, ↑y✝ j = 0;  ny : ‖y✝‖ ≤ N';  dy : ‖y✝ - ∑ i ∈ range n', c' i • neumann hρ' (k + 2 * i)‖ ≤ ε';  j : ℕ  ⊢ ↑x j * ↑y j * bessel L (midNode r j) = bessel L (midNode r j) * ↑y j * ↑x j -/ ring⟩
  have le {x y : ℓ²(ℕ, ℝ)} {a b : ℝ} (ha : ‖x‖ ≤ a) (hb : ‖y‖ ≤ b) : |⟪x, M y⟫| ≤ a * b := by
    grw [abs_real_inner_le_norm, M.le_of_opNorm_le_of_le one hb, one_mul]
    --> ⊢ ‖x‖ * b ≤ a * b
    exact mul_le_mul_of_nonneg_right ha ((norm_nonneg _).trans hb)
  -- The two series meet only in their first terms.
  have pole (i i') := (series _ _).unique
    (hasSum_neumann (l := l + 2 * i) (k := k + 2 * i') (z := i + (i' + z)) hρ hρ' h h' (by omega))
  --> pole : ∀ (i i' : ℕ), ⟪neumann hρ (l + 2 * i), M (neumann hρ' (k + 2 * i'))⟫ = if i + (i' + z) = 0 then poleEnergy (l + 2 * i) (k + 2 * i') r * (√(ρ / (2 * ↑(l + 2 * i) + 1)) * ρ ^ (l + 2 * i) * (√(ρ' / (2 * ↑(k + 2 * i') + 1)) * ρ' ^ (k + 2 * i'))) else 0
  convert (abs_add_le _ _).trans (add_le_add (le dx ny) (le (norm_sub_le_of_le nx dx) dy)) using 2
  --> ⊢ … = ⟪x - ∑ i ∈ range n, c i • neumann hρ (l + 2 * i), M y⟫ + ⟪x - (x - ∑ i ∈ range n, c i • neumann hρ (l + 2 * i)), M (y - ∑ i ∈ range n', c' i • neumann hρ' (k + 2 * i))⟫
  rw [sub_sub_cancel, map_sub, inner_sub_left, inner_sub_right, sub_add_sub_cancel,
    (series x y).unique (hasSum_sum_of_ne_finset_zero (s := range J) fun j hj => by
      --> j : ℕ;  hj : j ∉ range J  ⊢ ↑x j * ↑y j * bessel L (midNode r j) = 0
      rw [mem_range, not_lt] at hj; /-> hj : J ≤ j -/ obtain e | e := ends <;> simp [zx, zy, e, hj])]
  --> ⊢ … = ∑ b ∈ range J, ↑x b * ↑y b * bessel L (midNode r b) - ⟪…, M (∑ i ∈ range n', c' i • neumann hρ' (k + 2 * i))⟫
  refine congrArg₂ _ (sum_congr rfl fun j hj => by simp only [ex, ey, mem_range.1 hj]) ?_
  --> ⊢ (if z = 0 then poleEnergy l k r else 0) * ((if n = 0 then 0 else c 0) * √(ρ / (2 * ↑l + 1)) * ρ ^ l * ((if n' = 0 then 0 else c' 0) * √(ρ' / (2 * ↑k + 1)) * ρ' ^ k)) = ⟪∑ i ∈ range n, c i • neumann hρ (l + 2 * i), M (∑ i ∈ range n', c' i • neumann hρ' (k + 2 * i))⟫
  simp only [map_sum, map_smul, sum_inner, inner_sum, real_inner_smul_left, real_inner_smul_right,
    pole, Nat.add_eq_zero_iff, add_zero, ite_and, mul_ite, mul_zero, sum_ite_eq', sum_ite_irrel,
    sum_const_zero, mem_range, Nat.pos_iff_ne_zero, ite_not]
  --> ⊢ … = if n = 0 then 0 else if n' = 0 then 0 else if z = 0 then c' 0 * (c 0 * (poleEnergy l k r * (√(ρ / (2 * ↑l + 1)) * ρ ^ l * (√(ρ' / (2 * ↑k + 1)) * ρ' ^ k)))) else 0
  split_ifs <;> ring

/-! ### The mean square on a sphere -/

/-- The formula of Funk and Hecke, for a Legendre polynomial about any axis. -/
theorem mean_mul_legendre (f : ℝ → ℂ) (l : ℕ) (ω ω' : Dir) (hf : Continuous f := by fun_prop) :
    ∫ n, f ⟪ω.1, n⟫ * legendre l ⟪ω'.1, n⟫ ∂𝕊 =
      (∫ c, legendre l c * f c ∂heightMeasure) * legendre l ⟪ω.1, ω'⟫ := by
  have e (n : Dir) : (legendre l ⟪ω'.1, n⟫ : ℂ) =
      ∑ m ∈ Icc (-l : ℤ) l, (2 * l + 1 : ℝ)⁻¹ * conj (Math.sphY l m ω') * Math.sphY l m n := by
    simp only [mul_assoc, ← mul_sum, Math.sum_conj_sphY_mul, ← Complex.ofReal_mul]
    --> ⊢ ↑(legendre l ⟪↑ω', ↑n⟫) = ↑((2 * ↑l + 1)⁻¹ * ((2 * ↑l + 1) * legendre l ⟪↑ω', ↑n⟫))
    rw [inv_mul_cancel_left₀ (by positivity)]
  simp only [real_inner_comm ω'.1 ω.1, e, mul_sum, mul_left_comm _ (_ * conj _)]
  --> ⊢ ∫ (n : Dir), ∑ x ∈ Icc (-↑l) ↑l, ↑(2 * ↑l + 1)⁻¹ * (starRingEnd ℂ) (sphY l x ↑ω') * (f ⟪↑ω, ↑n⟫ * sphY l x ↑n) ∂𝕊 = ∑ x ∈ Icc (-↑l) ↑l, ↑(2 * ↑l + 1)⁻¹ * (starRingEnd ℂ) (sphY l x ↑ω') * (… * sphY l x ↑ω)
  rw [integral_finsetSum _ fun _ _ => hasMean]
  --> ⊢ ∑ i ∈ Icc (-↑l) ↑l, ∫ (a : Dir), ↑(2 * ↑l + 1)⁻¹ * (starRingEnd ℂ) (sphY l i ↑ω') * (f ⟪↑ω, ↑a⟫ * sphY l i ↑a) ∂𝕊 = …
  exact sum_congr rfl fun m hm => by rw [integral_const_mul, Math.integral_mul_sphY hf (by grind)]

theorem mean_zonal_mul_zonal (l k : ℕ) (ω ω' : Dir) :
    ∫ n, (zonal l ⟪ω.1, n⟫ * zonal k ⟪ω'.1, n⟫ : ℂ) ∂𝕊 =
      if k = l then (legendre k ⟪ω.1, ω'⟫ : ℂ) else 0 := by
  rw [← boole_mul, ← integral_zonal_mul]
  --> ⊢ … = (∫ (c : ℝ), ↑(zonal k c) * ↑(zonal l c) ∂heightMeasure) * ↑(legendre k ⟪↑ω, ↑ω'⟫)
  convert mean_mul_legendre (fun c => zonal l c * √(2 * k + 1)) k ω ω' using 3
  --> ⊢ ↑(zonal l ⟪↑ω, ↑x✝⟫) * ↑(zonal k ⟪↑ω', ↑x✝⟫) = ↑(zonal l ⟪↑ω, ↑x✝⟫) * ↑√(2 * ↑k + 1) * ↑(legendre k ⟪↑ω', ↑x✝⟫)
  · push_cast [zonal]; /-> ⊢ ↑√(2 * ↑l + 1) * ↑(legendre l ⟪↑ω, ↑x✝⟫) * (↑√(2 * ↑k + 1) * ↑(legendre k ⟪↑ω', ↑x✝⟫)) = ↑√(2 * ↑l + 1) * ↑(legendre l ⟪↑ω, ↑x✝⟫) * ↑√(2 * ↑k + 1) * ↑(legendre k ⟪↑ω', ↑x✝⟫) -/ ring
  --> ⊢ (fun c => ↑(zonal k c) * ↑(zonal l c)) = fun c => ↑(legendre k c) * (↑(zonal l c) * ↑√(2 * ↑k + 1))
  · ext; push_cast [zonal]; /-> x✝ : ℝ  ⊢ ↑√(2 * ↑k + 1) * ↑(legendre k x✝) * (↑√(2 * ↑l + 1) * ↑(legendre l x✝)) = ↑(legendre k x✝) * (↑√(2 * ↑l + 1) * ↑(legendre l x✝) * ↑√(2 * ↑k + 1)) -/ ring

namespace WaveTable

variable (V : WaveTable) (s : Finset (ℕ × ℕ))

/-- The energy of a pair of degrees at the distance `r`, by the degree `L` of its direction. -/
def radial (l : ℕ × ℕ) (L : ℕ) (r : ℝ) : ℝ :=
  ∑ j ∈ range V.count, V.coeff j l * bessel L (midNode (2 * V.δ * r) j)

/-- The mean square of the field on a sphere. All pairs of degrees, and all degrees of the
direction, are orthogonal in the mean over both axes. -/
theorem meanSq_eq_sum (r : ℝ) :
    V.meanSq s r =
      ∑ l ∈ s, ∑ L ∈ range (l.1 + l.2 + 1), legendreShare l.1 l.2 L * V.radial l L r ^ 2 := by
  let G (l) (c : ℝ) := ∑ j ∈ range V.count, V.coeff j l * cis (midNode (2 * V.δ * r) j * c)
  have field (l) (n m : Space) : V.field {l} (-r) n m =
      ∫ ω, G l ⟪Dir.up.1, ω⟫ * (zonal l.1 ⟪ω.1, n⟫ * zonal l.2 ⟪ω.1, m⟫) ∂𝕊 := by
    rw [field, rayField, ← integral_finsetSum _ fun _ _ => hasMean]
    --> ⊢ ∫ (a : Dir), ∑ i ∈ range V.count, V.amplitude {l} n m i ↑a * Complex.exp (- -↑r * I * ↑⟪midNode (2 * V.δ) i • ↑a, ↑Dir.up⟫) ∂𝕊 = …
    simp only [G, sum_mul, amplitude, sum_singleton, real_inner_smul_left, cis, midNode]
    --> ⊢ ∫ (a : Dir), ∑ x ∈ range V.count, ↑(V.coeff x l) * (↑(zonal l.1 ⟪↑a, n⟫) * ↑(zonal l.2 ⟪↑a, m⟫)) * Complex.exp (- -↑r * I * ↑(2 * V.δ * (1 / 2 + ↑x) * ⟪↑a, ↑Dir.up⟫)) ∂𝕊 = ∫ (ω : Dir), ∑ i ∈ range V.count, ↑(V.coeff i l) * Complex.exp (↑(2 * V.δ * r * (1 / 2 + ↑i) * ⟪↑Dir.up, ↑ω⟫) * I) * … ∂𝕊
    congr! 3
    --> x✝¹ : Dir;  x✝ : ℕ;  a✝ : x✝ ∈ range V.count
    --> ⊢ ↑(V.coeff x✝ l) * (↑(zonal l.1 ⟪↑x✝¹, n⟫) * ↑(zonal l.2 ⟪↑x✝¹, m⟫)) * Complex.exp (- -↑r * I * ↑(2 * V.δ * (1 / 2 + ↑x✝) * ⟪↑x✝¹, ↑Dir.up⟫)) = ↑(V.coeff x✝ l) * Complex.exp (↑(2 * V.δ * r * (1 / 2 + ↑x✝) * ⟪↑Dir.up, ↑x✝¹⟫) * I) * (↑(zonal l.1 ⟪↑x✝¹, n⟫) * ↑(zonal l.2 ⟪↑x✝¹, m⟫))
    rw [real_inner_comm Dir.up.1]
    --> ⊢ … * Complex.exp (- -↑r * I * ↑(2 * V.δ * (1 / 2 + ↑x✝) * ⟪↑Dir.up, ↑x✝¹⟫)) = …
    push_cast
    --> ⊢ … * Complex.exp (- -↑r * I * (2 * ↑V.δ * (1 / 2 + ↑x✝) * ↑⟪↑Dir.up, ↑x✝¹⟫)) = ↑(V.coeff x✝ l) * Complex.exp (2 * ↑V.δ * ↑r * (1 / 2 + ↑x✝) * ↑⟪↑Dir.up, ↑x✝¹⟫ * I) * …
    ring_nf
  have wave (l L) : ∫ c, legendre L c * G l c ∂heightMeasure = I ^ L * V.radial l L r := by
    simp only [G, mul_sum, mul_left_comm (legendre _ _ : ℂ)]
    --> ⊢ ∫ (c : ℝ), ∑ x ∈ range V.count, ↑(V.coeff x l) * (↑(legendre L c) * cis (midNode (2 * V.δ * r) x * c)) ∂heightMeasure = I ^ L * ↑(V.radial l L r)
    rw [integral_finsetSum _ fun _ _ => hasMean]
    --> ⊢ ∑ i ∈ range V.count, ∫ (a : ℝ), ↑(V.coeff i l) * (↑(legendre L a) * cis (midNode (2 * V.δ * r) i * a)) ∂heightMeasure = I ^ L * ↑(V.radial l L r)
    simp [integral_const_mul, Math.integral_legendre_mul_cis, radial, mul_sum,
      mul_left_comm (I ^ L)]
  -- The means over the axes leave two Legendre polynomials of the angle between two waves.
  have gram (l k) : ∫ p, conj (V.field {l} (-r) p.1 p.2) * V.field {k} (-r) p.1 p.2 ∂𝕊² =
      ∫ ω, conj (G l ⟪Dir.up.1, ω.1⟫) * G k ⟪Dir.up.1, ω.2⟫ *
        if k = l then (legendre k.1 ⟪ω.1.1, ω.2⟫ * legendre k.2 ⟪ω.1.1, ω.2⟫ : ℂ) else 0 ∂𝕊² := by
    simp only [field, ← integral_conj, Prod.ext_iff, ← ite_zero_mul_ite_zero,
      ← mean_zonal_mul_zonal, ← integral_prod_mul]
    --> ⊢ ∫ (p : Dir × Dir), ∫ (z : Dir × Dir), (starRingEnd ℂ) (G l ⟪↑Dir.up, ↑z.1⟫ * (↑(zonal l.1 ⟪↑z.1, ↑p.1⟫) * ↑(zonal l.2 ⟪↑z.1, ↑p.2⟫))) * (G k ⟪↑Dir.up, ↑z.2⟫ * (↑(zonal k.1 ⟪↑z.2, ↑p.1⟫) * ↑(zonal k.2 ⟪↑z.2, ↑p.2⟫))) ∂𝕊.prod 𝕊 ∂𝕊.prod 𝕊 = ∫ (ω : Dir × Dir), … * ∫ (z : Dir × Dir), ↑(zonal l.1 ⟪↑ω.1, ↑z.1⟫) * ↑(zonal k.1 ⟪↑ω.2, ↑z.1⟫) * (↑(zonal l.2 ⟪↑ω.1, ↑z.2⟫) * ↑(zonal k.2 ⟪↑ω.2, ↑z.2⟫)) ∂𝕊.prod 𝕊 ∂𝕊.prod 𝕊
    rw [mean_comm]
    --> ⊢ ∫ (y : Dir × Dir), ∫ (x : Dir × Dir), (starRingEnd ℂ) (G l ⟪↑Dir.up, ↑y.1⟫ * (↑(zonal l.1 ⟪↑y.1, ↑x.1⟫) * ↑(zonal l.2 ⟪↑y.1, ↑x.2⟫))) * (G k ⟪↑Dir.up, ↑y.2⟫ * (↑(zonal k.1 ⟪↑y.2, ↑x.1⟫) * ↑(zonal k.2 ⟪↑y.2, ↑x.2⟫))) ∂𝕊.prod 𝕊 ∂𝕊.prod 𝕊 = …
    simp only [← integral_const_mul, map_mul, Complex.conj_ofReal]
    --> ⊢ ∫ (y : Dir × Dir), ∫ (x : Dir × Dir), (starRingEnd ℂ) (G l ⟪↑Dir.up, ↑y.1⟫) * … * … ∂𝕊.prod 𝕊 ∂𝕊.prod 𝕊 = ∫ (ω : Dir × Dir), ∫ (a : Dir × Dir), … * (↑(zonal l.1 ⟪↑ω.1, ↑a.1⟫) * ↑(zonal k.1 ⟪↑ω.2, ↑a.1⟫) * (↑(zonal l.2 ⟪↑ω.1, ↑a.2⟫) * ↑(zonal k.2 ⟪↑ω.2, ↑a.2⟫))) ∂𝕊.prod 𝕊 ∂𝕊.prod 𝕊
    congr! 4; /-> x✝¹ x✝ : Dir × Dir  ⊢ (starRingEnd ℂ) (G l ⟪↑Dir.up, ↑x✝¹.1⟫) * (↑(zonal l.1 ⟪↑x✝¹.1, ↑x✝.1⟫) * ↑(zonal l.2 ⟪↑x✝¹.1, ↑x✝.2⟫)) * (G k ⟪↑Dir.up, ↑x✝¹.2⟫ * (↑(zonal k.1 ⟪↑x✝¹.2, ↑x✝.1⟫) * ↑(zonal k.2 ⟪↑x✝¹.2, ↑x✝.2⟫))) = (starRingEnd ℂ) (G l ⟪↑Dir.up, ↑x✝¹.1⟫) * G k ⟪↑Dir.up, ↑x✝¹.2⟫ * (↑(zonal l.1 ⟪↑x✝¹.1, ↑x✝.1⟫) * ↑(zonal k.1 ⟪↑x✝¹.2, ↑x✝.1⟫) * (↑(zonal l.2 ⟪↑x✝¹.1, ↑x✝.2⟫) * ↑(zonal k.2 ⟪↑x✝¹.2, ↑x✝.2⟫))) -/ ring
  have square (l L) :
      ∫ ω, conj (G l ⟪Dir.up.1, ω.1⟫) * G l ⟪Dir.up.1, ω.2⟫ * legendre L ⟪ω.1.1, ω.2⟫ ∂𝕊² =
        (V.radial l L r ^ 2 : ℝ) := by
    have first := congrArg conj ((integral_dir_inner (by fun_prop) .up).trans (wave l L))
    --> first : (starRingEnd ℂ) (∫ (n : Dir), ↑(legendre L ⟪↑Dir.up, ↑n⟫) * G l ⟪↑Dir.up, ↑n⟫ ∂𝕊) = (starRingEnd ℂ) (I ^ L * ↑(V.radial l L r))
    simp only [← integral_conj, map_mul _ (legendre _ _ : ℂ), Complex.conj_ofReal] at first
    --> first : ∫ (x : Dir), ↑(legendre L ⟪↑Dir.up, ↑x⟫) * (starRingEnd ℂ) (G l ⟪↑Dir.up, ↑x⟫) ∂𝕊 = …
    rw [integral_prod _ hasMean]
    --> ⊢ ∫ (x : Dir), ∫ (y : Dir), (starRingEnd ℂ) (G l ⟪↑Dir.up, ↑(x, y).1⟫) * G l ⟪↑Dir.up, ↑(x, y).2⟫ * ↑(legendre L ⟪↑(x, y).1, ↑(x, y).2⟫) ∂𝕊 ∂𝕊 = ↑(V.radial l L r ^ 2)
    simp only [mul_assoc (conj _), integral_const_mul, fun ω => mean_mul_legendre (G l) L .up ω,
      wave]
    --> ⊢ ∫ (x : Dir), (starRingEnd ℂ) (G l ⟪↑Dir.up, ↑x⟫) * (I ^ L * ↑(V.radial l L r) * ↑(legendre L ⟪↑Dir.up, ↑x⟫)) ∂𝕊 = ↑(V.radial l L r ^ 2)
    simp only [mul_rotate' (conj _), integral_const_mul, first, Complex.mul_conj',
      ← Complex.ofReal_pow]
    --> ⊢ ↑(‖I ^ L * ↑(V.radial l L r)‖ ^ 2) = ↑(V.radial l L r ^ 2)
    simp
  -- So only equal degrees meet, and we expand the product of those polynomials.
  simp only [← V.meanSq_neg s r]
  --> ⊢ V.meanSq s (-↑r) = ∑ l ∈ s, ∑ L ∈ range (l.1 + l.2 + 1), legendreShare l.1 l.2 L * V.radial l L r ^ 2
  simp only [meanSq, V.field_eq_sum s]
  --> ⊢ ∫ (p : Dir × Dir), ‖∑ l ∈ s, V.field {l} (-↑r) ↑p.1 ↑p.2‖ ^ 2 ∂𝕊.prod 𝕊 = …
  refine (integral_sum_sq (fun _ _ => hasMean) fun l _ k _ ne => by simp [gram, ne]).trans
    (sum_congr rfl fun l _ => ?_)
  --> l : ℕ × ℕ;  x✝ : l ∈ s
  --> ⊢ (∫ (x : Dir × Dir), (starRingEnd ℂ) (V.field {l} (-↑r) ↑x.1 ↑x.2) * V.field {l} (-↑r) ↑x.1 ↑x.2 ∂𝕊.prod 𝕊).re = …
  have cosine (ω ω' : Dir) := abs_le.1 ((ω'.abs_inner_le ω).trans ω.norm.le)
  --> cosine : ∀ (ω ω' : Dir), -1 ≤ ⟪↑ω, ↑ω'⟫ ∧ ⟪↑ω, ↑ω'⟫ ≤ 1
  simp only [gram, ↓reduceIte, ← Complex.ofReal_mul, legendre_mul _ _ (cosine _ _)]
  --> ⊢ (∫ (ω : Dir × Dir), (starRingEnd ℂ) (G l ⟪↑Dir.up, ↑ω.1⟫) * G l ⟪↑Dir.up, ↑ω.2⟫ * ↑(∑ L ∈ range (l.1 + l.2 + 1), legendreShare l.1 l.2 L * legendre L ⟪↑ω.1, ↑ω.2⟫) ∂𝕊.prod 𝕊).re = …
  push_cast [mul_sum, mul_left_comm _ (legendreShare .. : ℂ)]
  --> ⊢ (∫ (ω : Dir × Dir), ∑ x ∈ range (l.1 + l.2 + 1), ↑(legendreShare l.1 l.2 x) * (… * ↑(legendre x ⟪↑ω.1, ↑ω.2⟫)) ∂𝕊.prod 𝕊).re = …
  rw [integral_finsetSum _ fun _ _ => hasMean]
  --> ⊢ (∑ i ∈ range (l.1 + l.2 + 1), ∫ (a : Dir × Dir), ↑(legendreShare l.1 l.2 i) * ((starRingEnd ℂ) (G l ⟪↑Dir.up, ↑a.1⟫) * G l ⟪↑Dir.up, ↑a.2⟫ * ↑(legendre i ⟪↑a.1, ↑a.2⟫)) ∂𝕊.prod 𝕊).re = …
  simp only [integral_const_mul, square, Complex.re_sum, ← Complex.ofReal_mul, Complex.ofReal_re]

/-- **The mean square on a sphere**, if only the highest degree of the direction has a multipole
`p`, while all have the error `ε`. Their shares add up to 1. -/
theorem meanSq_le {p ε : ℕ × ℕ → ℝ}
    (h : ∀ l ∈ s, ∀ L z,
      l.1 + l.2 = L + 2 * z → |V.radial l L r| ≤ (if z = 0 then p l else 0) + ε l) :
    V.meanSq s r ≤
      ∑ l ∈ s, (legendreShare l.1 l.2 (l.1 + l.2) * (p l * (p l + 2 * ε l)) + ε l ^ 2) := by
  refine (V.meanSq_eq_sum s r).trans_le (sum_le_sum fun l hl => ?_)
  --> l : ℕ × ℕ;  hl : l ∈ s
  --> ⊢ ∑ L ∈ range (l.1 + l.2 + 1), legendreShare l.1 l.2 L * V.radial l L r ^ 2 ≤ … + ε l ^ 2
  have total := legendre_mul l.1 l.2 (c := 1) (by simp)
  --> total : legendre l.1 1 * legendre l.2 1 = ∑ L ∈ range (l.1 + l.2 + 1), legendreShare l.1 l.2 L * legendre L 1
  simp only [legendre, gegenbauer_one, mul_one, sum_range_succ] at total
  --> total : 1 = ∑ x ∈ range (l.1 + l.2), legendreShare l.1 l.2 x + legendreShare l.1 l.2 (l.1 + l.2)
  have lower (L) (hL : L ∈ range (l.1 + l.2)) :
      legendreShare l.1 l.2 L * V.radial l L r ^ 2 ≤ legendreShare l.1 l.2 L * ε l ^ 2 := by
    obtain ⟨z, hz⟩ | odd := (L + (l.1 + l.2)).even_or_odd
    --> z : ℕ;  hz : L + (l.1 + l.2) = z + z
    · have := legendreShare_nonneg l.1 l.2 L
      --> this : 0 ≤ legendreShare l.1 l.2 L
      rw [mem_range] at hL
      --> hL : L < l.1 + l.2
      grw [← sq_abs, h l hl L (z - L) (by omega), ite_eq_right (by omega), zero_add]
    --> odd : Odd (L + (l.1 + l.2))
    · simp [legendreShare_odd odd]
  have := legendreShare_nonneg l.1 l.2 (l.1 + l.2)
  --> this : 0 ≤ legendreShare l.1 l.2 (l.1 + l.2)
  grw [sum_range_succ, sum_le_sum lower, ← sum_mul, ← sq_abs (radial ..), h l hl (l.1 + l.2) 0 rfl,
    ite_eq_left rfl]
  --> ⊢ (∑ i ∈ range (l.1 + l.2), legendreShare l.1 l.2 i) * ε l ^ 2 + legendreShare l.1 l.2 (l.1 + l.2) * (p l + ε l) ^ 2 ≤ …
  linear_combination -ε l ^ 2 * total

end WaveTable

end Jellium.Sharp.Grid

end

end Jellium.Upper.Sharp.Quadrature.Multipole

section Jellium.Upper.Sharp.Quadrature.Outside

/-!
# The energy of two shells on a distant sphere

The tips and the cloud screen each other well, so we add the multipoles of all products before we
take their modulus. Each product may use the whole gap for the charge that needs it.

A *source* is a partial wave of the tips (kind 0), of the cloud (1), or of the cloud with the
blurred tips (2). A brake adds four kinds, which make two more products. Here a *zone* is the range
of distances between two *marks*. In each zone, each factor of a product has its own sphere, on
which `Multipole.lean` projects it.

## Main statement

* `HasFans.normLe_softEnergy`.
-/

open MeasureTheory Finset Real Numerics Jellium.Math Jellium.Kick Jellium.Growth Jellium.Dipoles
open scoped Shortcuts ComplexConjugate

namespace Jellium.Sharp.Grid

variable {a b l job zone : ℕ} {r : ℝ}

theorem grid_top_share_eq (l k : ℕ) : grid_top_share l k = legendreShare l k (l + k) := by
  simp only [legendreShare_top, legendreLead, grid_top_share, Nat.centralBinom, pow_add]; /-> ⊢ ↑((2 * l).choose l) * ↑((2 * k).choose k) / ↑((2 * (l + k)).choose (l + k)) = ↑((2 * l).choose l) / 2 ^ l * (↑((2 * k).choose k) / 2 ^ k) / (↑((2 * (l + k)).choose (l + k)) / (2 ^ l * 2 ^ k)) -/ field

theorem grid_sphere_wave_eq (s n j : ℕ) :
    grid_sphere_wave s n j = sharp_wave n (sharp_mid (move_step * grid_sphere s) j) :=
  ite_eq_right_iff.2 (ite_eq_left ·)

/-- The checker's three numbers describe each source. Only the tips go on beyond the table. -/
theorem isSource_shell (hl : l < grid_degrees a) {kind s : ℕ}
    (pos : 0 < grid_source_radius a kind s) (le : grid_source_radius a kind s ≤ π) :
    IsSource move_count (grid_source a kind l) (kind ≠ 0) l (grid_source_radius a kind s)
      (grid_source_pole a kind s l) (grid_source_norm a kind l) (grid_source_rest a kind s l) := by
  have wave (n j) (_ : j < move_count) := abs_sharp_wave_sub_le (midNode_pos pos j) n
  --> wave : ∀ (n j : ℕ), j < move_count → |sharp_wave n (midNode (grid_source_radius a kind s) j) - rayleigh n (midNode (grid_source_radius a kind s) j)| ≤ 1e-16
  obtain rfl | ne := eq_or_ne kind 0
  --> pos : 0 < grid_source_radius a 0 s;  le : grid_source_radius a 0 s ≤ π
  --> wave : ∀ (n j : ℕ), j < move_count → |sharp_wave n (midNode (grid_source_radius a 0 s) j) - rayleigh n (midNode (grid_source_radius a 0 s) j)| ≤ 1e-16
  --> ⊢ IsSource move_count (grid_source a 0 l) (0 ≠ 0) l (grid_source_radius a 0 s) (grid_source_pole a 0 s l) (grid_source_norm a 0 l) (grid_source_rest a 0 s l)
  · rw [ne_self_iff_false]
    --> ⊢ IsSource move_count (grid_source a 0 l) False l (grid_source_radius a 0 s) (grid_source_pole a 0 s l) (grid_source_norm a 0 l) (grid_source_rest a 0 s l)
    refine isSource_point pos le wave (by norm_num) (t := grid_tip_wave a l) fun j hj => ?_
    --> j : ℕ;  hj : j < move_count
    --> ⊢ grid_source a 0 l j = grid_tip_wave a l * sharp_wave l (midNode (grid_source_radius a 0 s) j)
    simp only [grid_source, grid_wave, move_tips, move_number, grid_source_radius, two_pos,
      hl.not_ge, hj, ↓reduceIte, sharp_mid_eq, midNode, grid_tip_wave]
    --> ⊢ 2 * sharp_quarter l (move_tip a 0) (move_tip a 1) * sharp_wave l (shell_length a * (move_step * (1 / 2 + ↑j)) / 2) = 2 * sharp_quarter l (move_tip a 0) (move_tip a 1) * sharp_wave l (move_step * (shell_length a / 2) * (1 / 2 + ↑j))
    congr 2; /-> ⊢ shell_length a * (move_step * (1 / 2 + ↑j)) / 2 = move_step * (shell_length a / 2) * (1 / 2 + ↑j) -/ ring
  --> ne : kind ≠ 0
  have key := isSource_projection pos le wave (grid_source a kind l) l
    (grid_source_terms a kind s l)
  simp only [grid_source_pole, grid_source_norm, grid_source_rest, grid_neumann, grid_source_radius,
    grid_sphere_wave_eq, ne_eq, ne, not_false_eq_true, true_and, ↓reduceIte] at key ⊢
  exact key

/-- The table as a few products. -/
theorem radial_shellTable (l : ℕ × ℕ) (L : ℕ) :
    (shellTable a b).radial l L r =
      (-1) ^ l.2 * grid_wave_weight * ∑ t ∈ range grid_products, ∑ j ∈ range move_count,
        grid_source a (grid_source_kind t 0) l.1 j *
          grid_source b (grid_source_kind t 1) l.2 j * bessel L (midNode (move_step * r) j) := by
  rw [WaveTable.radial, two_mul_δ, sum_comm, mul_sum]
  --> ⊢ ∑ j ∈ range (shellTable a b).count, (shellTable a b).coeff j l * … = ∑ i ∈ range move_count, (-1) ^ l.2 * grid_wave_weight * ∑ x ∈ range grid_products, grid_source a (grid_source_kind x 0) l.1 i * grid_source b (grid_source_kind x 1) l.2 i * bessel L (midNode (move_step * r) i)
  refine sum_congr rfl fun j _ => ?_
  --> j : ℕ;  x✝ : j ∈ range move_count
  --> ⊢ … = (-1) ^ l.2 * grid_wave_weight * ∑ x ∈ range grid_products, grid_source a (grid_source_kind x 0) l.1 j * grid_source b (grid_source_kind x 1) l.2 j * bessel L (midNode (move_step * r) j)
  obtain h | h := Brake.brake_parts_cases <;>
    simp [h, shellTable, sum_range_succ, grid_source, grid_source_kind, grid_link, grid_wave_weight,
      grid_blur, grid_products, brake_blend, brake_node_weight] <;> field

namespace HasFans

variable (H : HasFans) (hr : r ∈ Set.Icc (grid_mark job zone) (grid_mark job (zone + 1)))
  (ea : grid_shell job 0 = a) (eb : grid_shell job 1 = b)
include H hr ea eb

/-- The root mean square of the table, on any sphere of a zone. The multipoles are largest where the
zone begins. -/
theorem normLe_field :
    NormLe 𝕊² (fun p => (shellTable a b).field (degrees a b) r p.1 p.2)
      (grid_zone_table job zone) := by
  subst ea eb
  --> ⊢ NormLe (𝕊.prod 𝕊) (fun p => (shellTable (grid_shell job 0) (grid_shell job 1)).field (degrees (grid_shell job 0) (grid_shell job 1)) ↑r ↑p.1 ↑p.2) (grid_zone_table job zone)
  have step := H.blur.step_pos
  --> step : 0 < move_step
  have weight : 0 < grid_wave_weight := by unfold grid_wave_weight; /-> ⊢ 0 < 2 / π * move_step -/ positivity
  dsimp only [grid_zone_table, grid_zone_square]
  split_ifs with room
  -- Without room for the spheres, we use the crude bound.
  swap
  --> room : ¬(∑ t ∈ range grid_products, if 0 < grid_zone_room job zone t then 0 else 1) = 0
  --> ⊢ NormLe (𝕊.prod 𝕊) … (grid_table_size (grid_shell job 0) (grid_shell job 1) 0)
  · exact .of_bound (by fun_prop) (.of_forall fun _ => H.norm_field_le (by simp) _ _)
  --> room : (∑ t ∈ range grid_products, if 0 < grid_zone_room job zone t then 0 else 1) = 0  ⊢ (long)
  simp only [sum_eq_zero_iff, mem_range, ite_eq_left_iff, one_ne_zero, imp_false, not_not] at room
  --> room : ∀ i < grid_products, 0 < grid_zone_room job zone i  ⊢ (long)
  simp only [grid_zone_room, lt_min_iff, sub_pos] at room
  have start : 0 < move_step * grid_mark job zone := by
    linarith [room 0 (by grind [grid_products, brake_parts])]
  obtain ⟨near, far⟩ :=
    hr.imp (mul_le_mul_of_nonneg_left · step.le) (mul_le_mul_of_nonneg_left · step.le)
  --> near : move_step * grid_mark job zone ≤ move_step * r
  --> far : move_step * r ≤ move_step * grid_mark job (zone + 1)  ⊢ (long)
  refine .of_sq_le (by fun_prop) hasMean (.of_forall fun _ => le_rfl) ?_
  simp only [← sum_product', grid_pole_energy, grid_top_share_eq]
  refine WaveTable.meanSq_le _ _ fun l hl L z hz => ?_
  --> l : ℕ × ℕ;  hl : l ∈ degrees (grid_shell job 0) (grid_shell job 1);  L z : ℕ
  --> hz : l.1 + l.2 = L + 2 * z  ⊢ (long)
  simp only [degrees, mem_product, mem_range] at hl
  -- The errors of the products add, and their multipoles may cancel.
  --> hl : l.1 < grid_degrees (grid_shell job 0) ∧ l.2 < grid_degrees (grid_shell job 1)  ⊢ (long)
  have key := norm_sum_le_of_le (E := ℝ) (range grid_products) fun t ht =>
    have fits := room t (mem_range.1 ht)
    (isSource_shell hl.1 fits.1.1 (by linarith)).abs_sub_le (r := move_step * r)
      (isSource_shell hl.2 fits.1.2 (by linarith)) (by grind [grid_source_kind]) (by linarith)
      (by linarith) hz
  rw [sum_sub_distrib, ← mul_sum] at key
  rw [radial_shellTable, abs_mul, abs_mul, abs_neg_one_pow, one_mul, abs_of_pos weight,
    ← mul_ite_zero, ← mul_add]
  refine mul_le_mul_of_nonneg_left ((norm_le_insert' (E := ℝ) _ _).trans (add_le_add ?_ key))
    weight.le
  split <;> [skip; simp]
  --> h✝ : z = 0  ⊢ (long)
  have := legendreShare_nonneg l.1 l.2 (l.1 + l.2)
  --> this : 0 ≤ legendreShare l.1 l.2 (l.1 + l.2)  ⊢ (long)
  have := start.trans_le near
  --> this : 0 < move_step * r  ⊢ (long)
  rw [norm_mul, poleEnergy, norm_of_nonneg (by positivity), norm_eq_abs]
  gcongr _ / ?_ ^ _ * _

/-- **The root mean square of the soft energy**, on any sphere of a zone. -/
theorem normLe_softEnergy (ha : a < shell_count) (hb : b < shell_count) (pos : 0 ≤ r) :
    NormLe 𝕊² (fun p => Brake.shellSoft shell_core a b p.1 p.2 (r • Dir.up))
      (grid_zone_energy job zone) := by
  have meas := ((H.brake.isPairKernel a b H.core_pos).isBdd.comp
    fun p : Dir × Dir => ((p.1, p.2), r • Dir.up)).measurable
  --> meas : Measurable fun y => Brake.shellSoft shell_core a b ((↑y.1, ↑y.2), r • ↑Dir.up).1.1 ((↑y.1, ↑y.2), r • ↑Dir.up).1.2 ((↑y.1, ↑y.2), r • ↑Dir.up).2
  have table := H.normLe_field hr ea eb
  --> table : NormLe (𝕊.prod 𝕊) (fun p => (shellTable a b).field (degrees a b) ↑r ↑p.1 ↑p.2) (grid_zone_table job zone)
  refine (table.add (.of_bound (meas.aestronglyMeasurable.sub table.memLp.aestronglyMeasurable)
    (.of_forall fun p => ?_))).congr (by simp)
  --> p : Dir × Dir  ⊢ (long)
  rw [ea, eb, Pi.sub_apply, Brake.shellSoft_eq_add H.core_pos H.blur.blur_pos, add_sub_right_comm]
  refine norm_add_le_of_le (H.norm_sub_field_le ha hb (by grw [abs_of_nonneg pos, hr.2]) _ _) ?_
  --> ⊢ ‖dataMove.tipEnergy (shell_length a • ((↑p.1, ↑p.2), r • ↑Dir.up).1.1) (shell_length b • ((↑p.1, ↑p.2), r • ↑Dir.up).1.2) ((↑p.1, ↑p.2), r • ↑Dir.up).2 fun t => move_blurred shell_core t - move_blurred move_blur t‖ ≤ 4 * grid_tip a * grid_tip b * move_middle (max 0 (grid_mark job zone - (shell_length a + shell_length b) / 2) ^ 2)
  exact (congrArg norm (H.middleRanges_ofDipole p.1 p.2 _)).ge.trans
    (H.norm_middleRanges_real H.charges ha hb
      (apart_middles (H.charges.length a ha).1 (H.charges.length b hb).1 _ _
        (by grw [Dir.norm_smul, ← le_abs_self, sub_add_cancel, hr.1])))

end HasFans

end Jellium.Sharp.Grid

end Jellium.Upper.Sharp.Quadrature.Outside

section Jellium.Upper.Sharp.Quadrature.Reach

/-!
# The norm of the energy of two shells

Where we have no grid, we multiply this by the norm of the correlation.

That norm is the *reach* of the two charges (`Dipoles/Reach.lean`), and this file shows that
`Potentials.py` bounds it.

## Main statements

* `HasCharges.rmsReach` and `HasCharges.reach`: over all distances, and beyond a given one.
-/

open MeasureTheory Finset Real Numerics Jellium.Math Jellium.Dipoles
open scoped Shortcuts

namespace Jellium.Sharp

/-- The charge of a dipole of shell `a`. -/
noncomputable abbrev shellCharge (a : ℕ) : Charge := dataMove.ofLength (shell_length a)

theorem BlurChecks.count_pos (h : BlurChecks) : 0 < move_count := by
  obtain ⟨-, -, -, band⟩ := h
  --> band : 1 ≤ 2 * move_blur_rate * move_band
  contrapose! band; /-> band : move_count ≤ 0  ⊢ 2 * move_blur_rate * move_band < 1 -/ simp_all [move_band]

namespace HasCharges

variable (H : HasCharges) (blur : BlurChecks) {a b : ℕ} (ha : a < shell_count)
include H blur ha

/-- Parseval's formula gives the size of the charge at each wave number. -/
theorem sizes : (shellCharge a).Sizes move_step move_count (grid_charge a) := fun j => by
  --> ⊢ NormLe heightMeasure ((shellCharge a).profile (midNode move_step j)) (grid_charge a (min j move_count))
  obtain le | lt := le_or_gt move_count j
  --> le : move_count ≤ j
  · rw [min_eq_right le, grid_charge, ite_eq_right (lt_irrefl _)]
    --> ⊢ NormLe heightMeasure ((shellCharge a).profile (midNode move_step j)) (move_charge_beyond a move_band)
    refine .of_bound ((H.isCharge _).continuous_profile _).aestronglyMeasurable (ae_height.mono
      fun c hc => H.norm_charge_le ha ⟨_, mem_sphere_zero_iff_norm.2 (norm_direction hc 0)⟩ ?_)
    --> c : ℝ;  hc : c ∈ Set.Icc (-1) 1  ⊢ |move_band| ≤ ‖midNode move_step j • ↑Dir.up‖
    have := blur.step_pos
    --> this : 0 < move_step
    rw [Dir.norm_smul, move_band, midNode]
    --> ⊢ |move_step * ↑move_count| ≤ |move_step * (1 / 2 + ↑j)|
    exact abs_le_abs_of_nonneg (by positivity) (by grw [le]; /-> ⊢ move_step * ↑j ≤ move_step * (1 / 2 + ↑j) -/ linarith)
  -- Within the table, we either expand the whole charge, or bound its tips by themselves.
  --> lt : j < move_count
  have tips : NormLe heightMeasure (dataMove.tipsAt (shell_length a) (move_number j))
      (2 * grid_tip a) := .of_bound (by fun_prop) (ae_height.mono fun c hc => by
    --> c : ℝ;  hc : c ∈ Set.Icc (-1) 1
    --> ⊢ ‖dataMove.tipsAt (shell_length a) (move_number j) c‖ ≤ 2 * grid_tip a
    grw [dataMove.tipsAt_eq hc, Complex.norm_real, norm_eq_abs, Complex.abs_re_le_norm,
      ← Grid.norm_tip_le H ha]
    --> ⊢ ‖2 * dataMove.kernel (shell_length a • ↑Dir.up) * Complex.exp (↑(shell_length a * move_number j / 2) * (↑c * Complex.I))‖ ≤ 2 * ‖Grid.tip a‖
    simp [Complex.norm_exp, Grid.tip])
  have whole := (H.charge ha (Nat.lt_add_right _ lt) (grid_degrees a)).normLe
  --> whole : NormLe heightMeasure ((dataMove.ofLength (shell_length a)).profile (move_number j)) (√(∑ l ∈ range (grid_degrees a), ‖↑(move_charge a j l)‖ ^ 2) + move_charge_error a j (grid_degrees a))
  have apart := tips.add (H.cloud_resized ha (Nat.lt_add_right _ lt) (grid_degrees a)).normLe
  --> apart : NormLe heightMeasure (fun x => dataMove.tipsAt (shell_length a) (move_number j) x + dataMove.cloudAt (shell_length a) (move_number j) x) (2 * grid_tip a + (√(∑ l ∈ range (grid_degrees a), ‖↑(move_cloud a j l)‖ ^ 2) + move_cloud_rest a j (grid_degrees a)))
  rw [min_eq_left lt.le, grid_charge, ite_eq_left lt,
    ← show move_number j = midNode move_step j from ite_eq_left lt]
  --> ⊢ NormLe heightMeasure ((shellCharge a).profile (move_number j)) (min ((fun tips => √(∑ l ∈ range (grid_degrees a), (tips * grid_wave a j 0 l + grid_wave a j 1 l) ^ 2) + (tips * grid_wave_error a j 0 + grid_wave_error a j 1)) 1) (2 * grid_tip a + (fun tips => √(∑ l ∈ range (grid_degrees a), (tips * grid_wave a j 0 l + grid_wave a j 1 l) ^ 2) + (tips * grid_wave_error a j 0 + grid_wave_error a j 1)) 0))
  refine min_rec' _ (whole.mono ?_)
      ((apart.congr fun _ => (dataMove.charge_eq _ _).symm).mono ?_) <;>
    simp [sum_range, grid_wave, (Fin.is_lt _).not_ge, grid_wave_error, move_charge,
      move_charge_error, -Complex.ofReal_add]

variable (hb : b < shell_count)
include hb

/-- **The norm over all distances.** -/
theorem rmsReach : RmsReach (shellCharge a) (shellCharge b) (grid_reach a b) := by
  have key := (H.isCharge _).reach_filter (H.isCharge _) (fun _ => dataMove.charge_zero _)
    (H.sizes blur ha) (H.sizes blur hb) blur.step_pos blur.count_pos (m := 1) (μ := 1)
    (.const (H.isCharge 0).pos norm_one.le) (by simp) (by simp)
  --> key : RmsReach (fun n q => ↑(1 ‖q‖) * dataMove.ofLength (shell_length a) n q) (dataMove.ofLength (shell_length b)) (potentialNorm move_step (2 * move_tube 0) (1 * (move_charge_size 0 * move_charge_size 0)) move_count fun j => 1 j * (grid_charge a j * grid_charge b j))
  simpa [grid_reach, grid_potential, potentialNorm, sharp_mid_eq, sharp_geometric_eq,
    move_band] using key

/-- **The norm beyond the distance `X`**, if we smear one charge over a ball of the radius `s`. -/
theorem reach (s : ℕ) (X : ℝ) :
    Reach (shellCharge a) (shellCharge b) X (grid_far_reach a b s X) := by
  unfold grid_far_reach
  --> ⊢ Reach (shellCharge a) (shellCharge b) X (have tube := 2 * move_tube 0; have x := 2 * tube * X; if s = 0 ∨ X ≤ 0 then grid_reach a b else grid_potential a b s + √(x / ((rexp x - rexp (-x)) / 2)) * (move_charge_size 0 * move_charge_size 0 * (rexp (tube * ↑s) * √(4 * π * ↑s))))
  split_ifs with h
  --> h : s = 0 ∨ X ≤ 0
  --> ⊢ Reach (shellCharge a) (shellCharge b) X (have tube := 2 * move_tube 0; have x := 2 * tube * X; grid_reach a b)
  · exact (H.rmsReach blur ha hb).reach
  --> h : ¬(s = 0 ∨ X ≤ 0)
  --> ⊢ Reach (shellCharge a) (shellCharge b) X (have tube := 2 * move_tube 0; have x := 2 * tube * X; …)
  obtain ⟨hs, hX⟩ := not_or.1 h
  --> hs : ¬s = 0;  hX : ¬X ≤ 0
  simp only [grid_potential, hs, ↓reduceIte, ← sinh_eq]
  exact (H.isCharge _).reach_far (H.isCharge _) (fun _ => dataMove.charge_zero _) (H.sizes blur ha)
    (H.sizes blur hb) blur.step_pos blur.count_pos (by positivity) (not_le.1 hX)

end HasCharges

namespace Grid.HasFans

open Sharp.Brake

variable (H : HasFans) {a b : ℕ} (ha : a < shell_count)
include H ha

/-- The root mean squares of the charge and of the current of a shell, at all nodes. -/
theorem source_sizes : ∀ i, (source a i).Sizes move_step move_count (grid_brake_rms a i)
  | 0 => H.charges.sizes H.blur ha
  | i + 1 => fun j => by
    --> ⊢ NormLe heightMeasure ((source a (i + 1)).profile (midNode move_step j)) (grid_brake_rms a (i + 1) (min j move_count))
    obtain le | lt := le_or_gt move_count j
    --> le : move_count ≤ j
    · have charge := isCharge_source a (i + 1) H.brake.toHasEnvelopes
      --> charge : IsCharge (2 * move_tube 0) (brake_source_size a (i + 1)) (source a (i + 1))
      exact .of_bound (charge.continuous_profile _).aestronglyMeasurable
        (.of_forall fun _ => ((charge.tube _).norm_le _).trans (by simp [grid_brake_rms, le]))
    --> lt : j < move_count
    · simpa [grid_brake_rms, lt, lt.le, move_number] using!
        (normLe_wavePart a j 2).add (H.normLe_sub_wavePart ha lt 2)

/-- **The norm of the brake's energy**, beyond the distance `X`. -/
theorem brake_reach (hb : b < shell_count)
    {f : Space × Space → Space → ℂ} {X ε : ℝ} (hf : IsFamily f)
    (norm : ∀ n m : Dir, NormLe volume (f (n, m)) ε) (far : ∀ p r, ‖r‖ < X → f p r = 0) :
    ‖∑ i ∈ range 2, ∑ j ∈ range 2,
        coupling (weighedBy (brake_weight (i + j)) (source a i)) (source b j) f‖ ≤
      grid_brake_reach a b X * ε := by
  refine (fun whole => iteInduction (motive := (_ ≤ · * ε))
    (fun pos => min_rec' (_ ≤ · * ε) whole
      (H.brake.sum_coupling_eq a b hf ▸ H.brake.norm_inSpace_le a b pos norm far))
    fun _ => whole) ?_
  --> ⊢ … ≤ (if brake_strength = 0 then 0 else ∑ i ∈ range 2, ∑ j ∈ range 2, grid_brake_potential a b i j) * ε
  split_ifs with off
  --> off : brake_strength = 0
  --> ⊢ ‖∑ i ∈ range 2, ∑ j ∈ range 2, coupling (weighedBy (brake_weight (i + j)) (source a i)) (source b j) f‖ ≤ 0 * ε
  · simp [coupling, interaction, weighedBy, brake_weight, off]
  --> off : ¬brake_strength = 0  ⊢ … ≤ (∑ i ∈ range 2, …) * ε
  have charge (a i) := isCharge_source a i H.brake.toHasEnvelopes
  --> charge : ∀ (a i : ℕ), IsCharge (2 * move_tube 0) (brake_source_size a i) (source a i)
  have step := H.blur.step_pos
  --> step : 0 < move_step
  simp only [sum_mul]
  --> ⊢ … ≤ ∑ x ∈ range 2, ∑ i ∈ range 2, grid_brake_potential a b x i * ε
  refine norm_sum_le_of_le _ fun i _ => norm_sum_le_of_le _ fun j _ =>
    ((charge a i).reach_filter (charge b j)
      (source_neutral · a i) (H.source_sizes ha i) (H.source_sizes hb j) step H.blur.count_pos
      (μ := fun n =>
        if n < move_count then |brake_node_weight (i + j) n|
        else brake_weight_beyond (move_band ^ 2))
      (H.brake.strip_weight (charge a i).pos _) (by simp [brake_weight])
      fun n => ?_).reach hf norm far
  --> i : ℕ;  x✝¹ : i ∈ range 2;  j : ℕ;  x✝ : j ∈ range 2;  n : ℕ
  --> ⊢ |brake_weight (i + j) (midNode move_step n)| ≤ if min n move_count < move_count then |brake_node_weight (i + j) (min n move_count)| else brake_weight_beyond (move_band ^ 2)
  obtain le | lt := le_or_gt move_count n
  --> le : move_count ≤ n
  · exact (H.brake.abs_weight_le _ (by grw [move_band, le, mul_le_midNode step])).trans
      (ite_eq_right (by omega)).ge
  --> lt : n < move_count
  · simp [lt, lt.le, brake_node_weight, move_number, sharp_mid_eq]

end Grid.HasFans

end Jellium.Sharp

end Jellium.Upper.Sharp.Quadrature.Reach

section Jellium.Upper.Sharp.Quadrature.Core

/-!
# The rule for the distance of two close ends

The hard core is singular, but it multiplies an even and analytic function. We test the rule on
Chebyshev polynomials, whose integrals follow from the moments of the core.

The *hard core* is `erfc (s / σ) / s`, for the gap `s` and `σ = shell_core`. A *ladder* is a rule
for this weight within a *ball* of some radius `S`, and its nodes are the *rungs*. If we put
`s = S cos (θ / 2)`, then an even and entire function of `s` becomes a periodic one of `θ`, to which
`Periodic.lean` applies.

## Main statements

* `IsBall.norm_coreError_le`: the error within the ball.
* `overLengths_core_le`: what lies beyond it.
-/

open MeasureTheory Finset Real Numerics Jellium.Math
open scoped Shortcuts

noncomputable section

namespace Jellium.Sharp.Grid

/-- Twice the hard core, times the area of a sphere. -/
def coreWeight (s : ℝ) : ℝ := 8 * π * s * (1 - erf (s / shell_core))

@[fun_prop]
theorem continuous_coreWeight : Continuous coreWeight := by unfold coreWeight; fun_prop

/-- The error of a ladder for `f`. -/
def coreError {E : Type} [NormedAddCommGroup E] [NormedSpace ℝ E] (ladder : ℕ) (f : ℝ → E) : E :=
  (∫ s in 0..grid_ball ladder, coreWeight s • f s) -
    ∑ i ∈ range (grid_rungs ladder),
      grid_core_weight (grid_first ladder + i) • f (grid_rung ladder i)

/-- The rungs lie in the ball, and their weights are not negative. -/
def IsBall (ladder : ℕ) : Prop :=
  0 < grid_ball ladder ∧
  ∀ i < grid_rungs ladder, 0 < grid_rung ladder i ∧
    grid_rung ladder i ≤ grid_ball ladder ∧ 0 ≤ grid_core_weight (grid_first ladder + i)

variable {ladder : ℕ} {s S M τ : ℝ}

/-- The tail of a Gaussian is at most a shifted Gaussian. -/
theorem one_sub_erf_mem (hs : 0 ≤ s) : 1 - erf s ∈ Set.Icc 0 (exp (-s ^ 2)) := by
  have i : Integrable fun t : ℝ => exp (-t ^ 2) := by simpa using integrable_exp_neg_mul_sq one_pos
  have whole : ∫ t : ℝ in .Ioi 0, exp (-t ^ 2) = √π / 2 := by simpa using integral_gaussian_Ioi 1
  have e : 1 - erf s = 2 / √π * ∫ t in .Ioi 0, exp (-(t + s) ^ 2) := by
    rw [erf, ← intervalIntegral.integral_Ioi_sub_Ioi i.integrableOn hs, whole,
      ← (measurePreserving_add_right volume s).setIntegral_preimage_emb
        (measurableEmbedding_addRight s)]
    --> ⊢ 1 - 2 / √π * (√π / 2 - ∫ (x : ℝ) in (fun x => x + s) ⁻¹' Set.Ioi s, rexp (-(x + s) ^ 2)) = …
    simp; /-> ⊢ 1 - 2 / √π * (√π / 2 - ∫ (x : ℝ) in Set.Ioi 0, rexp (-(x + s) ^ 2)) = 2 / √π * ∫ (x : ℝ) in Set.Ioi 0, rexp (-(x + s) ^ 2) -/ field
  refine e ▸ ⟨by positivity, ?_⟩
  --> ⊢ 2 / √π * ∫ (t : ℝ) in Set.Ioi 0, rexp (-(t + s) ^ 2) ≤ rexp (-s ^ 2)
  grw [setIntegral_mono_on (i.comp_add_right s).integrableOn
      (i.mul_const (exp (-s ^ 2))).integrableOn measurableSet_Ioi fun t ht => by
        --> t : ℝ;  ht : t ∈ Set.Ioi 0  ⊢ rexp (-(t + s) ^ 2) ≤ rexp (-t ^ 2) * rexp (-s ^ 2)
        rw [← exp_add, exp_le_exp]; /-> ⊢ -(t + s) ^ 2 ≤ -t ^ 2 + -s ^ 2 -/ linarith [mul_nonneg ht.le hs],
    integral_mul_const, whole]
  --> ⊢ 2 / √π * (√π / 2 * rexp (-s ^ 2)) ≤ rexp (-s ^ 2)
  exact le_of_eq (by field)

/-- The moments of the core, by parts. -/
theorem integral_coreWeight_mul (hS : 0 < S) (j : ℕ) :
    ∫ s in 0..S, coreWeight s * ((s / S) ^ 2) ^ j = grid_core_moment S j := by
  have parts := intervalIntegral.integral_mul_deriv_eq_deriv_mul (a := 0) (b := 1)
    (fun x _ => ((hasDerivAt_erf _).comp x (hasDerivAt_const_mul (S / shell_core))).const_sub 1)
    (fun x _ => hasDerivAt_pow (2 * (j + 1)) x) (Continuous.intervalIntegrable (by fun_prop) _ _)
    (Continuous.intervalIntegrable (by fun_prop) _ _)
  --> parts : ∫ (x : ℝ) in 0..1, (1 - (erf ∘ fun y => S / shell_core * y) x) * (↑(2 * (j + 1)) * x ^ (2 * (j + 1) - 1)) = (1 - (erf ∘ fun y => S / shell_core * y) 1) * 1 ^ (2 * (j + 1)) - (1 - (erf ∘ fun y => S / shell_core * y) 0) * 0 ^ (2 * (j + 1)) - ∫ (x : ℝ) in 0..1, -(2 / √π * rexp (-(S / shell_core * x) ^ 2) * (S / shell_core)) * x ^ (2 * (j + 1))
  convert congrArg (4 * π * S ^ 2 / (j + 1 : ℕ) * ·) parts using 1
  --> ⊢ … = 4 * π * S ^ 2 / ↑(j + 1) * ∫ (x : ℝ) in 0..1, (1 - (erf ∘ fun y => S / shell_core * y) x) * (↑(2 * (j + 1)) * x ^ (2 * (j + 1) - 1))
  · nth_rw 2 [← mul_one S]
    --> ⊢ ∫ (s : ℝ) in 0..S * 1, coreWeight s * ((s / S) ^ 2) ^ j = …
    rw [← mul_zero S, ← intervalIntegral.mul_integral_comp_mul_left]
    --> ⊢ S * ∫ (x : ℝ) in 0..1, coreWeight (S * x) * ((S * x / S) ^ 2) ^ j = 4 * π * S ^ 2 / ↑(j + 1) * ∫ (x : ℝ) in S * 0..1, …
    simp only [← intervalIntegral.integral_const_mul, mul_zero]
    --> ⊢ ∫ (x : ℝ) in 0..1, S * (coreWeight (S * x) * ((S * x / S) ^ 2) ^ j) = ∫ (x : ℝ) in 0..1, 4 * π * S ^ 2 / ↑(j + 1) * (… * …)
    congr with x
    --> x : ℝ
    --> ⊢ S * (coreWeight (S * x) * ((S * x / S) ^ 2) ^ j) = 4 * π * S ^ 2 / ↑(j + 1) * ((1 - (erf ∘ fun y => S / shell_core * y) x) * (↑(2 * (j + 1)) * x ^ (2 * (j + 1) - 1)))
    simp [coreWeight, hS.ne', mul_add, div_mul_eq_mul_div]
    --> ⊢ S * (8 * π * (S * x) * (1 - erf (S * x / shell_core)) * (x ^ 2) ^ j) = 4 * π * S ^ 2 * ((1 - erf (S * x / shell_core)) * ((2 * ↑j + 2) * x ^ (2 * j + 1))) / (↑j + 1)
    field
  --> ⊢ grid_core_moment S j = 4 * π * S ^ 2 / ↑(j + 1) * ((1 - (erf ∘ fun y => S / shell_core * y) 1) * 1 ^ (2 * (j + 1)) - (1 - (erf ∘ fun y => S / shell_core * y) 0) * 0 ^ (2 * (j + 1)) - ∫ (x : ℝ) in 0..1, -(2 / √π * rexp (-(S / shell_core * x) ^ 2) * (S / shell_core)) * x ^ (2 * (j + 1)))
  · simp [grid_core_moment, boys, ← intervalIntegral.integral_const_mul]
    --> ⊢ ∫ (x : ℝ) in 0..1, 2 / √π * (S / shell_core) * (x ^ (2 * (j + 1)) * rexp (-((S / shell_core) ^ 2 * x ^ 2))) = ∫ (x : ℝ) in 0..1, … * (S / shell_core) * x ^ (2 * (j + 1)) ∨ S = 0 ∨ ↑j + 1 = 0
    left; congr with x; /-> x : ℝ  ⊢ 2 / √π * (S / shell_core) * (x ^ (2 * (j + 1)) * rexp (-((S / shell_core) ^ 2 * x ^ 2))) = 2 / √π * rexp (-(S / shell_core * x) ^ 2) * (S / shell_core) * x ^ (2 * (j + 1)) -/ ring_nf

section Sign

variable (hσ : 0 < shell_core)
include hσ

theorem coreWeight_nonneg (hs : 0 < s) : 0 ≤ coreWeight s :=
  mul_nonneg (by positivity) (one_sub_erf_mem (by positivity)).1

/-- The part of the core beyond the radius `S`. -/
theorem integral_coreWeight_Ioi_le {F : ℝ → ℝ} (hS : 0 < S) (h : ∀ s, |F s| ≤ M) :
    ∫ s in .Ioi S, coreWeight s * F s ≤
      4 * π * shell_core ^ 2 * exp (-(S / shell_core) ^ 2) * M := by
  have deriv (s) (_ : s ∈ Set.Ici S) :
      HasDerivAt (fun s => -(4 * π * shell_core ^ 2) * exp (-(s / shell_core) ^ 2))
        (8 * π * s * exp (-(s / shell_core) ^ 2)) s :=
    ((((hasDerivAt_id' s).div_const _).fun_pow 2).fun_neg.exp.const_mul _).congr_deriv
      (by norm_num; /-> s : ℝ;  x✝ : s ∈ Set.Ici S  ⊢ 4 * π * shell_core ^ 2 * (rexp (-(s / shell_core) ^ 2) * (2 * (s / shell_core) * shell_core⁻¹)) = 8 * π * s * rexp (-(s / shell_core) ^ 2) -/ field)
  have pos (s) (hs : s ∈ Set.Ioi S) : 0 ≤ 8 * π * s * exp (-(s / shell_core) ^ 2) := by
    have := hS.trans hs; /-> this : 0 < s -/ positivity
  have lim := (tendsto_exp_neg_atTop_nhds_zero.comp
    ((Filter.tendsto_pow_atTop two_ne_zero).comp (Filter.tendsto_id.atTop_div_const hσ))).const_mul
    (-(4 * π * shell_core ^ 2))
  --> lim : Filter.Tendsto (fun x => -(4 * π * shell_core ^ 2) * ((fun x => rexp (-x)) ∘ (fun x => x ^ 2) ∘ fun x => id x / shell_core) x) Filter.atTop (nhds (-(4 * π * shell_core ^ 2) * 0))
  refine (le_norm_self _).trans ((norm_integral_le_of_norm_le
    ((integrableOn_Ioi_deriv_of_nonneg' deriv pos lim).mul_const M)
    ((ae_restrict_mem measurableSet_Ioi).mono fun s hs => norm_mul_le_of_le ?_ (h s))).trans_eq ?_)
  --> s : ℝ;  hs : s ∈ Set.Ioi S  ⊢ ‖coreWeight s‖ ≤ 8 * π * s * rexp (-(s / shell_core) ^ 2)
  · have := hS.trans hs
    --> this : 0 < s
    grw [norm_of_nonneg (coreWeight_nonneg hσ this), coreWeight,
      (one_sub_erf_mem (by positivity)).2]
  --> ⊢ ∫ (x : ℝ) in Set.Ioi S, 8 * π * x * rexp (-(x / shell_core) ^ 2) * M = …
  · rw [integral_mul_const, integral_Ioi_of_hasDerivAt_of_nonneg' deriv pos lim]; /-> ⊢ (-(4 * π * shell_core ^ 2) * 0 - -(4 * π * shell_core ^ 2) * rexp (-(S / shell_core) ^ 2)) * M = … -/ ring

/-- The whole core against `g`, if that equals `f` within the radius `S`. -/
theorem overLengths_core_le {f g : ℝ → ℂ} (hS : 0 < S)
    (hg : HasLengths fun s => 2 * hardCore shell_core s * (g s).re)
    (hf : Continuous f) (peak : ∀ s, ‖g s‖ ≤ M) (near : ∀ s ∈ Set.Ioc 0 S, g s = f s) :
    overLengths (fun s => 2 * hardCore shell_core s * (g s).re) ≤
      (∫ s in 0..S, coreWeight s • f s).re +
        4 * π * shell_core ^ 2 * exp (-(S / shell_core) ^ 2) * M := by
  have e (s x) : 4 * π * s ^ 2 * (2 * hardCore shell_core s * x) = coreWeight s * x := by
    unfold hardCore coreWeight; /-> ⊢ 4 * π * s ^ 2 * (2 * ((1 - erf (s / shell_core)) / s) * x) = 8 * π * s * (1 - erf (s / shell_core)) * x -/ grind
  have hi : IntegrableOn (fun s => coreWeight s • f s) (.Ioc 0 S) := hasMean
  simp only [HasLengths, overLengths, e] at hg ⊢
  --> hg : IntegrableOn (fun d => coreWeight d * (g d).re) (Set.Ioi 0) volume
  --> ⊢ ∫ (d : ℝ) in Set.Ioi 0, coreWeight d * (g d).re ≤ …
  rw [← sub_add_cancel (integral ..) _, intervalIntegral.integral_Ioi_sub_Ioi hg hS.le]
  --> ⊢ (∫ (x : ℝ) in 0..S, coreWeight x * (g x).re) + ∫ (x : ℝ) in Set.Ioi S, coreWeight x * (g x).re ∂volume ≤ …
  refine add_le_add ?_
    (integral_coreWeight_Ioi_le hσ hS fun s => (Complex.abs_re_le_norm _).trans (peak s))
  --> ⊢ ∫ (x : ℝ) in 0..S, coreWeight x * (g x).re ≤ (∫ (s : ℝ) in 0..S, coreWeight s • f s).re
  simp only [intervalIntegral.integral_of_le hS.le]
  --> ⊢ ∫ (x : ℝ) in Set.Ioc 0 S, coreWeight x * (g x).re ∂volume ≤ (∫ (s : ℝ) in Set.Ioc 0 S, coreWeight s • f s ∂volume).re
  rw [← RCLike.re_to_complex, ← integral_re hi]
  --> ⊢ … ≤ ∫ (x : ℝ) in Set.Ioc 0 S, RCLike.re (coreWeight x • f x)
  exact (setIntegral_congr_fun measurableSet_Ioc fun s hs => by simp [near s hs]).le

end Sign

namespace IsBall

variable (h : IsBall ladder)
include h

/-- Only the values within the ball matter. -/
theorem coreError_congr {E : Type} [NormedAddCommGroup E] [NormedSpace ℝ E] {f g : ℝ → E}
    (e : ∀ s, 0 ≤ s → 2 * (s / grid_ball ladder) ^ 2 - 1 ∈ Set.Icc (-1) 1 → f s = g s) :
    coreError ladder f = coreError ladder g := by
  have pos := h.1
  --> pos : 0 < grid_ball ladder
  have key {s} (m : s ∈ Set.Icc 0 (grid_ball ladder)) : f s = g s :=
    e s m.1 ⟨by simp [sq_nonneg], by have := m.1; grw [m.2, div_self pos.ne']; /-> s : ℝ;  m : s ∈ Set.Icc 0 (grid_ball ladder);  this : 0 ≤ s  ⊢ 2 * 1 ^ 2 - 1 ≤ 1 -/ norm_num⟩
  exact congrArg₂ Sub.sub
    (intervalIntegral.integral_congr fun s m => congrArg _ (key (Set.uIcc_of_le pos.le ▸ m)))
    (sum_congr rfl fun i hi =>
      congrArg _ (key ⟨(h.2 i (mem_range.1 hi)).1.le, (h.2 i (mem_range.1 hi)).2.1⟩))

/-- The checker's table has the errors of a ladder for `xʲ Tₖ (2 x - 1)`, where `x = (s / S)²`. It
follows Chebyshev's recurrence. -/
theorem grid_core_miss_eq (k j : ℕ) (lt : k + j < grid_tests) :
    grid_core_miss ladder k j = coreError ladder fun s =>
      cos (k * arccos (2 * (s / grid_ball ladder) ^ 2 - 1)) * ((s / grid_ball ladder) ^ 2) ^ j := by
  have mul (c : ℝ) (f : ℝ → ℝ) : c * coreError ladder f = coreError ladder (c * f ·) := by
    simp [coreError, mul_left_comm _ c, mul_sub, mul_sum]
  have sub {f g : ℝ → ℝ} (hf : Continuous f) (hg : Continuous g) :
      coreError ladder f - coreError ladder g = coreError ladder fun s => f s - g s := by
    simp only [coreError, smul_sub, sum_sub_distrib, intervalIntegral.integral_of_le h.1.le]
    rw [integral_sub hasMean hasMean]; ring
  induction k using Nat.strong_induction_on generalizing j with | _ k ih => ?_
  --> ih : ∀ m < k, ∀ (j : ℕ), m + j < grid_tests → grid_core_miss ladder m j = coreError ladder fun s => cos (↑m * arccos (2 * (s / grid_ball ladder) ^ 2 - 1)) * ((s / grid_ball ladder) ^ 2) ^ j
  rw [grid_core_miss, ite_eq_right lt.not_ge]
  --> ⊢ (if k = 0 then grid_core_moment (grid_ball ladder) j - ∑ i ∈ range (grid_rungs ladder), grid_core_weight (grid_first ladder + i) * ((grid_rung ladder i / grid_ball ladder) ^ 2) ^ j else if k = 1 then 2 * grid_core_miss ladder (k - 1) (j + 1) - grid_core_miss ladder (k - 1) j else 4 * grid_core_miss ladder (k - 1) (j + 1) - 2 * grid_core_miss ladder (k - 1) j - grid_core_miss ladder (k - 2) j) = …
  obtain _ | _ | k := k
  --> ih : ∀ m < 0, ∀ (j : ℕ), m + j < grid_tests → grid_core_miss ladder m j = coreError ladder fun s => cos (↑m * arccos (2 * (s / grid_ball ladder) ^ 2 - 1)) * ((s / grid_ball ladder) ^ 2) ^ j
  --> lt : 0 + j < grid_tests
  --> ⊢ (if 0 = 0 then … else if 0 = 1 then 2 * grid_core_miss ladder (0 - 1) (j + 1) - grid_core_miss ladder (0 - 1) j else 4 * grid_core_miss ladder (0 - 1) (j + 1) - 2 * grid_core_miss ladder (0 - 1) j - grid_core_miss ladder (0 - 2) j) = coreError ladder fun s => cos (↑0 * …) * ((s / grid_ball ladder) ^ 2) ^ j
  · simp [coreError, integral_coreWeight_mul h.1]
  --> ih : ∀ m < 0 + 1, …;  lt : 0 + 1 + j < grid_tests
  --> ⊢ (if 0 + 1 = 0 then … else if 0 + 1 = 1 then 2 * grid_core_miss ladder (0 + 1 - 1) (j + 1) - grid_core_miss ladder (0 + 1 - 1) j else 4 * grid_core_miss ladder (0 + 1 - 1) (j + 1) - 2 * grid_core_miss ladder (0 + 1 - 1) j - grid_core_miss ladder (0 + 1 - 2) j) = coreError ladder fun s => cos (↑(0 + 1) * …) * ((s / grid_ball ladder) ^ 2) ^ j
  all_goals
    simp (disch := omega) only [ite_eq_right, ih, mul]
    simp (disch := fun_prop) only [sub]
    refine h.coreError_congr fun s _ m => ?_
    have e := cos_arccos m.1 m.2
  --> s : ℝ;  x✝ : 0 ≤ s;  m : 2 * (s / grid_ball ladder) ^ 2 - 1 ∈ Set.Icc (-1) 1
  --> e : cos (arccos (2 * (s / grid_ball ladder) ^ 2 - 1)) = 2 * (s / grid_ball ladder) ^ 2 - 1
  --> ⊢ 2 * (cos (↑(0 + 1 - 1) * …) * ((s / grid_ball ladder) ^ 2) ^ (j + 1)) - cos (↑(0 + 1 - 1) * arccos (2 * (s / grid_ball ladder) ^ 2 - 1)) * ((s / grid_ball ladder) ^ 2) ^ j = cos (↑(0 + 1) * arccos (2 * (s / grid_ball ladder) ^ 2 - 1)) * ((s / grid_ball ladder) ^ 2) ^ j
  · simp [e]; /-> ⊢ 2 * … - ((s / grid_ball ladder) ^ 2) ^ j = … * ((s / grid_ball ladder) ^ 2) ^ j -/ ring
  --> ih : ∀ m < k + 1 + 1, …;  lt : k + 1 + 1 + j < grid_tests;  s : ℝ;  x✝ : 0 ≤ s
  --> m : 2 * (s / grid_ball ladder) ^ 2 - 1 ∈ Set.Icc (-1) 1
  --> e : cos (arccos (2 * (s / grid_ball ladder) ^ 2 - 1)) = 2 * (s / grid_ball ladder) ^ 2 - 1
  --> ⊢ 4 * (cos (↑(k + 1 + 1 - 1) * …) * ((s / grid_ball ladder) ^ 2) ^ (j + 1)) - 2 * (cos (↑(k + 1 + 1 - 1) * arccos (2 * (s / grid_ball ladder) ^ 2 - 1)) * ((s / grid_ball ladder) ^ 2) ^ j) - cos (↑(k + 1 + 1 - 2) * arccos (2 * (s / grid_ball ladder) ^ 2 - 1)) * ((s / grid_ball ladder) ^ 2) ^ j = cos (↑(k + 1 + 1) * arccos (2 * (s / grid_ball ladder) ^ 2 - 1)) * ((s / grid_ball ladder) ^ 2) ^ j
  · have key := two_mul_cos_mul_cos ((k + 1) * arccos (2 * (s / grid_ball ladder) ^ 2 - 1))
      (arccos (2 * (s / grid_ball ladder) ^ 2 - 1))
    --> key : 2 * cos ((↑k + 1) * arccos (2 * (s / grid_ball ladder) ^ 2 - 1)) * cos (arccos (2 * (s / grid_ball ladder) ^ 2 - 1)) = cos ((↑k + 1) * arccos (2 * (s / grid_ball ladder) ^ 2 - 1) - arccos (2 * (s / grid_ball ladder) ^ 2 - 1)) + cos ((↑k + 1) * arccos (2 * (s / grid_ball ladder) ^ 2 - 1) + arccos (2 * (s / grid_ball ladder) ^ 2 - 1))
    rw [← sub_one_mul, ← add_one_mul, add_sub_cancel_right, e] at key
    --> key : … * … = cos (↑k * …) + cos ((↑k + 1 + 1) * …)
    simp
    --> ⊢ 4 * (cos ((↑k + 1) * …) * …) - 2 * (cos ((↑k + 1) * …) * ((s / grid_ball ladder) ^ 2) ^ j) - cos (↑k * …) * ((s / grid_ball ladder) ^ 2) ^ j = cos ((↑k + 1 + 1) * …) * ((s / grid_ball ladder) ^ 2) ^ j
    linear_combination ((s / grid_ball ladder) ^ 2) ^ j * key

/-- The error of a mean is the mean of the errors. -/
theorem coreError_mean {f : Dir → ℝ → ℂ} (hf : Continuous fun p : Dir × ℝ => f p.1 p.2) :
    coreError ladder (fun s => ∫ n, f n s ∂𝕊) = ∫ n, coreError ladder (f n) ∂𝕊 ∧
    Continuous fun n => coreError ladder (f n) := by
  simp only [coreError, intervalIntegral.integral_of_le h.1.le, ← integral_smul]
  rw [integral_sub hasMean hasMean, integral_finsetSum _ fun _ _ => hasMean, mean_comm]
  exact ⟨rfl, by fun_prop⟩

/-- **The error of a ladder**, for an even and entire function that is at most `M` on a rectangle of
the height `τ`. -/
theorem norm_coreError_le (hσ : 0 < shell_core) (hτ : 0 < τ) {f : ℂ → ℂ}
    (hf : Differentiable ℂ f) (he : ∀ z, f (-z) = f z)
    (hM : ∀ z : ℂ,
      |z.re| ≤ grid_ball ladder * cosh (arsinh (τ / grid_ball ladder)) → |z.im| ≤ τ → ‖f z‖ ≤ M) :
    ‖coreError ladder (f ·)‖ ≤ grid_core_defect ladder τ * M := by
  have pos := h.1
  --> pos : 0 < grid_ball ladder
  have hη := arsinh_pos_iff.2 (div_pos hτ pos)
  --> hη : 0 < arsinh (τ / grid_ball ladder)
  let F (θ : ℂ) := f (grid_ball ladder * (θ / 2).cos)
  have dF : Differentiable ℂ F := by fun_prop
  have cF := dF.continuous
  --> cF : Continuous F
  obtain ⟨a, b, le, sum⟩ := exists_fourier_series dF
    (fun θ => by simp [F, add_div, Complex.cos_add, he]) (mul_pos two_pos hη)
  -- The edges of a strip in `θ` form an ellipse in `s`, which lies in that rectangle.
  --> a b : ℕ → ℂ
  --> le : ∀ (k : ℕ), max ‖a k‖ ‖b k‖ ≤ (2 * ∫ (z : ℂ), ‖F z‖ ∂edgeMeasure (2 * arsinh (τ / grid_ball ladder))) * rexp (-(2 * arsinh (τ / grid_ball ladder) * ↑k))
  --> sum : ∀ (θ : ℝ), HasSum (fun k => a k * ↑(cos (↑k * θ))) ((F ↑θ + F ↑(-θ)) / 2) ∧ HasSum (fun k => b k * ↑(sin (↑k * θ))) ((F ↑θ - F ↑(-θ)) / 2)
  have edge : ∫ z, ‖F z‖ ∂edgeMeasure (2 * arsinh (τ / grid_ball ladder)) ≤ M := by
    refine mean_le_const (ae_edge.mono fun z hz => ?_)
    --> z : ℂ;  hz : |z.re| ≤ π ∧ |z.im| = |2 * arsinh (τ / grid_ball ladder)|  ⊢ ‖F z‖ ≤ M
    have e : |(z / 2).im| = arsinh (τ / grid_ball ladder) := by simp [abs_div, hz.2, hη.le]
    refine hM _ (by simp [← e, cos_sin_parts, abs_of_pos, pos, cosh_pos, abs_cos_le_one]) ?_
    --> ⊢ |(↑(grid_ball ladder) * Complex.cos (z / 2)).im| ≤ τ
    grw [Complex.im_ofReal_mul, (cos_sin_parts _).2.2.1, abs_mul, abs_mul, abs_neg, abs_sin_le_one,
      abs_sinh, e]
    --> ⊢ |grid_ball ladder| * (sinh (arsinh (τ / grid_ball ladder)) * 1) ≤ τ
    simp [abs_of_pos pos, field]
  -- So `f` is a Chebyshev series in the square of the radius, whose terms the checker has tested.
  have even (θ : ℝ) : F ↑(-θ) = F θ := by simp [F, neg_div]
  simp only [even, add_self_div_two, max_le_iff] at sum le
  --> sum : ∀ (θ : ℝ), HasSum (fun k => a k * ↑(cos (↑k * θ))) (F ↑θ) ∧ HasSum (fun k => b k * ↑(sin (↑k * θ))) ((F ↑θ - F ↑θ) / 2)
  --> le : ∀ (k : ℕ), ‖a k‖ ≤ … ∧ ‖b k‖ ≤ (2 * ∫ (z : ℂ), ‖F z‖ ∂edgeMeasure (2 * arsinh (τ / grid_ball ladder))) * rexp (-(2 * arsinh (τ / grid_ball ladder) * ↑k))
  rw [h.coreError_congr (g := fun s => F (arccos (2 * (s / grid_ball ladder) ^ 2 - 1)))
    fun s hs m => by
      --> s : ℝ;  hs : 0 ≤ s;  m : 2 * (s / grid_ball ladder) ^ 2 - 1 ∈ Set.Icc (-1) 1
      --> ⊢ f ↑s = F ↑(arccos (2 * (s / grid_ball ladder) ^ 2 - 1))
      simp only [F]; norm_cast
      --> ⊢ f ↑s = f ↑(grid_ball ladder * cos (arccos (2 * (s / grid_ball ladder) ^ 2 - 1) / 2))
      rw [cos_half (by grw [← arccos_nonneg]; simp [pi_pos.le]) (arccos_le_pi _),
        cos_arccos m.1 m.2]
      --> ⊢ f ↑s = f ↑(grid_ball ladder * √((1 + (2 * (s / grid_ball ladder) ^ 2 - 1)) / 2))
      simp [sqrt_sq (div_nonneg hs pos.le), mul_div_cancel₀ _ pos.ne']]
  --> ⊢ ‖coreError ladder fun s => F ↑(arccos (2 * (s / grid_ball ladder) ^ 2 - 1))‖ ≤ grid_core_defect ladder τ * M
  refine (norm_rule_le (A := 2 * M) (mul_pos two_pos hη) (fun k => by grw [(le k).1, edge])
    (fun s => (sum (arccos (2 * (s / grid_ball ladder) ^ 2 - 1))).1) (fun _ _ => abs_cos_le_one _)
    pos.le (fun _ => coreWeight_nonneg hσ) _ grid_tests _ _).trans_eq ?_
  simp +contextual only [grid_core_defect, mul_right_comm _ _ M, ← integral_coreWeight_mul pos,
    pow_zero, mul_one]
  congr! 4 with k hk
  --> k : ℕ;  hk : k ∈ range grid_tests
  --> ⊢ |(∫ (t : ℝ) in 0..grid_ball ladder, coreWeight t * cos (↑k * arccos (2 * (t / grid_ball ladder) ^ 2 - 1))) - ∑ i ∈ range (grid_rungs ladder), (algebraMap ℝ ℝ) (grid_core_weight (grid_first ladder + i)) * cos (↑k * arccos (2 * (grid_rung ladder i / grid_ball ladder) ^ 2 - 1))| = |grid_core_miss ladder k 0|
  simp [h.grid_core_miss_eq k 0 (mem_range.1 hk), coreError]

end IsBall

end Jellium.Sharp.Grid

end

end Jellium.Upper.Sharp.Quadrature.Core

section Jellium.Upper.Sharp.Quadrature.Ball

/-!
# The rule for two close ends

Within the hard core the charges are mere numbers, so only the correlation limits the rule. Its
size depends on the angle between the two dipoles, which tells how close the other ends can come.

Pair `p` of shells has the job `2 p + 1` at the ends. The second dipole has the axis `n`, and its
close end is the origin. The first dipole points along the polar axis, and its first end lies at the
gap `v = s m`. We replace the length `s` by its ladder (`Core.lean`), then the polar angle of `n` by
its rule, and last the direction `m` by a fan.

## Main statement

* `HasBalls.integral_onEnds_le`.
-/

open MeasureTheory Finset Real Numerics Jellium.Math Jellium.Kick Jellium.Growth Jellium.Dipoles
open scoped Shortcuts ComplexConjugate RealInnerProductSpace

noncomputable section

namespace Jellium.Sharp.Grid

/-- The assertions of `Balls.py`, and all that comes before them. -/
structure HasBalls : Prop extends HasMiddles where
  balls : ∀ ladder < grid_balls, IsBall ladder
  /-- The odd jobs are those at the ends, and each has a block for every rung of its ladder. -/
  ladders : ∀ p < grid_pairs, grid_at_ends (2 * p + 1) = 1 ∧ grid_ladder (2 * p + 1) < grid_balls ∧
    grid_blocks (2 * p + 1) = grid_rungs (grid_ladder (2 * p + 1))
  same : ∀ p < grid_pairs, ∀ side < 2, grid_shell (2 * p + 1) side = grid_shell (2 * p) side
  zones_pos : 0 < grid_ball_cells
  /-- Their rules list both hemispheres, and every ring has some azimuths. -/
  globes : ∀ p < grid_pairs, ∀ i < grid_blocks (2 * p + 1),
    (∀ side < 2,
      grid_rule (2 * p + 1) i side < grid_rules ∧ grid_copies (grid_rule (2 * p + 1) i side) = 1) ∧
    ∀ j < grid_nodes (grid_rule (2 * p + 1) i 1), 0 < grid_ring_turns (grid_fan (2 * p + 1) i 1) j

variable {Γ : Dipole → Dipole → ℂ} {a b c p q σ k : ℕ} {h M s t θ : ℝ}

/-- **The errors of a fan**, if `g` is at most `M` on the axes with the imaginary part `h`. -/
theorem sphereErrors_le {f : ℕ} {g : Dir → ℂ} {F : ComplexPoint → ℂ} (pos : 0 < h)
    (proper : (fanTilts f).IsProper) (turns : ∀ j < (fanTilts f).size, 0 < grid_ring_turns f j)
    (even : ∀ θ φ, g (polarDir θ (-φ)) = g (polarDir θ φ)) (dF : Differentiable ℂ F)
    (eq : ∀ n : Dir, F (ofSpace n) = g n) (le : ∀ p, IsAxis h p → ‖F p‖ ≤ M) :
    tiltError (fanTilts f) g + ∑ j ∈ range (fanTilts f).size,
        (fanTilts f).share j * turnError (grid_ring_turns f j) ((fanTilts f).angle j) g ≤
      grid_sphere_defect f h * M := by
  have cF := dF.continuous
  --> cF : Continuous F
  simp only [grid_sphere_defect, grid_defect_eq, grid_cosh_eq, add_mul, sum_mul, mul_assoc]
  --> ⊢ … ≤ (fullTilts (grid_fan_rule f)).defect (sharp_arsinh h) * (cosh (sharp_arsinh h) * M) + ∑ x ∈ range (grid_nodes (grid_fan_rule f)), grid_mass (grid_fan_rule f) x * (grid_turn_defect (grid_ring_turns f x) (grid_twist (grid_fan_rule f) x h) * M)
  refine add_le_add ?_
    (sum_le_sum fun j hj => mul_le_mul_of_nonneg_left ?_ (proper j (mem_range.1 hj)).2)
  --> ⊢ tiltError (fanTilts f) g ≤ (fullTilts (grid_fan_rule f)).defect (sharp_arsinh h) * (cosh (sharp_arsinh h) * M)
  · have hη := arsinh_pos_iff.2 pos
    --> hη : 0 < arsinh h
    refine ((continues_axis F eq).tiltError_le (funext eq ▸ hasMean) proper hη).trans
      (mul_le_mul_of_nonneg_left
        (mean_le_const (ae_edge.mono fun z hz => mean_le_const (.of_forall fun φ => ?_)))
        (Tilts.defect_nonneg _ hη))
    --> z : ℂ;  hz : |z.re| ≤ π ∧ |z.im| = |arsinh h|;  φ : ℝ
    --> ⊢ ‖Complex.sin z * F (axis z ↑φ)‖ ≤ cosh (sharp_arsinh h) * M
    rw [abs_of_pos hη] at hz
    --> hz : |z.re| ≤ π ∧ |z.im| = arsinh h
    exact norm_mul_le_of_le (norm_sin_le_cosh hz.2) (le _ (onRing_tilt hz.2 φ).toIsAxis)
  --> j : ℕ;  hj : j ∈ range (fanTilts f).size
  --> ⊢ … ≤ grid_turn_defect (grid_ring_turns f j) (grid_twist (grid_fan_rule f) j h) * M
  · have hθ := proper.sin_pos (mem_range.1 hj)
    --> hθ : 0 < sin ((fanTilts f).angle j)
    have hη := arsinh_pos_iff.2 (div_pos pos hθ)
    --> hη : 0 < arsinh (h / sin ((fanTilts f).angle j))
    exact ((continues_axis F eq).turnError_le (even _) (turns j (mem_range.1 hj)) hη).trans
      (mul_le_mul_of_nonneg_left (mean_le_const (ae_edge.mono fun z hz =>
        le _ (onRing_turn hθ (abs_of_pos hη ▸ hz.2)).toIsAxis)) (turnDefect_nonneg _ hη))

theorem InZone.cos_le (zone : InZone grid_ball_cells σ k θ) : cos θ ≤ grid_top_cosine σ k := by
  obtain ⟨low, high⟩ := zone.height
  --> low : sin (parallel grid_ball_cells k) ≤ (-1) ^ σ * cos θ
  --> high : (-1) ^ σ * cos θ ≤ sin (parallel grid_ball_cells (k + 1))
  obtain e | e := neg_one_pow_eq_or ℝ σ <;> simp only [grid_top_cosine, grid_latitude, e] at *
  --> low : sin (parallel grid_ball_cells k) ≤ 1 * cos θ
  --> high : 1 * cos θ ≤ sin (parallel grid_ball_cells (k + 1));  e : True
  --> ⊢ cos θ ≤ max (1 * sin (π / 2 / ↑grid_ball_cells * ↑k)) (1 * sin (π / 2 / ↑grid_ball_cells * ↑(k + 1)))
  exacts [le_max_of_le_right (by linarith), le_max_of_le_left (by linarith)]

/-- The dipole of shell `a` that hangs from the point `v`, against the axis `n`. -/
def dipoleFrom {E : Type} [Sub E] [SMul ℝ E] (a : ℕ) (v n : E) : E × E :=
  (v, v - shell_length a • n)

/-- `F` at the dipole `B` and at its reverse, times the charges of the two tips that touch. -/
def touch {E : Type} (a b : ℕ) (F : E × E → ℂ) (B : E × E) : ℂ :=
  conj (tip a) * (conj (tip b) * F B + tip b * F B.swap)

/-- The integrand, for the axis `n` of the second dipole and the gap `v`. -/
def endPart (Γ : Dipole → Dipole → ℂ) (a b : ℕ) (n v : Space) : ℂ :=
  touch a b (Γ (dipoleFrom a v Dir.up)) (dipoleFrom b 0 n)

/-- The mean of the integrand over the second axis and the direction of the gap, which has the
length `s`. -/
def onEnds (Γ : Dipole → Dipole → ℂ) (a b : ℕ) (s : ℝ) : ℂ :=
  ∫ n, ∫ m, endPart Γ a b n (s • m) ∂𝕊 ∂𝕊

theorem endTerm_eq (hΓ : IsCorrelation Γ) :
    endTerm dataMove Γ (shell_length a) (shell_length b) s =
      fun n m => (endPart Γ a b n (s • m)).re := by
  ext n m
  --> n m : Space
  --> ⊢ endTerm dataMove Γ (shell_length a) (shell_length b) s n m = (endPart Γ a b n (s • m)).re
  simp only [endTerm, endPart, touch, onShells,
    ← hΓ.translate ((shell_length b / 2) • n) (dipoleFrom ..)]
  congr 5 <;> ext1 <;> simp [dipoleFrom, centred] <;> module

theorem isBdd_endPart (hΓ : IsCorrelation Γ) :
    IsBdd fun p : Space × Space => endPart Γ a b p.1 p.2 := by
  refine .mul (.const _) (.add ?_ ?_) <;> exact .mul (.const _) (hΓ.isBdd.comp fun _ => (_, _))

theorem smul_ofSpace (x : Space) : s • ofSpace x = ofSpace (s • x) := by ext; /-> x✝ : Fin 3  ⊢ (s • ofSpace x) x✝ = ofSpace (s • x) x✝ -/ simp [ofSpace]

theorem ofDipole_dipoleFrom (v n : Space) :
    ofDipole (dipoleFrom a v n) = dipoleFrom a (ofSpace v) (ofSpace n) := by
  simp only [dipoleFrom, ofDipole, smul_ofSpace, ofSpace_sub]

theorem inShell_dipoleFrom (hc : HasCharges) (ha : a < shell_count) (v : Space) (n : Dir) :
    InShell a (dipoleFrom a v n) :=
  ⟨ha, by simp [dipoleFrom, norm_smul, (hc.length a ha).1.le]⟩

theorem norm_touch_le {E : Type} {F : E × E → ℂ} {B : E × E} (hc : HasCharges)
    (ha : a < shell_count) (hb : b < shell_count) (hs : ‖F B‖ ≤ s) (ht : ‖F B.swap‖ ≤ t) :
    ‖touch a b F B‖ ≤ grid_tip a * (grid_tip b * (s + t)) :=
  have bar {a} (ha : a < shell_count) := (Complex.norm_conj _).trans_le (norm_tip_le hc ha)
  norm_mul_le_of_le (bar ha) (mul_add _ s t ▸
    norm_add_le_of_le (norm_mul_le_of_le (bar hb) hs) (norm_mul_le_of_le (norm_tip_le hc hb) ht))

/-- If two ends are close, then the lengths of the dipoles keep the others apart. -/
theorem gaps_le {x : Space} (h : ‖x‖ ≤ s) (u y : Space) :
    |‖u‖ - ‖y‖| - s ≤ ‖x - u - -y‖ ∧ ‖y‖ - s ≤ ‖x - -y‖ ∧ ‖u‖ - s ≤ ‖x - u‖ := by
  have le (u : Space) : ‖u‖ - s ≤ ‖x - u‖ := by grw [← h, norm_sub_norm_le, norm_sub_rev]
  exact ⟨by grw [abs_norm_sub_norm_le, le, sub_sub, ← sub_eq_add_neg], norm_neg y ▸ le _, le u⟩

/-- If the first ends of two dipoles have a gap between `s` and `t`, then the real lengths `d` and
`e` keep the other ends apart. So does the angle between the dipoles, whose cosine is at most
`x`. -/
theorem apart_of_close {A : ComplexEnds} {B : Dipole} {d e x : ℝ}
    (gap : ‖A.1.re - B.1‖ ∈ Set.Icc s t) (hd : ‖(A.1 - A.2).re‖ = d)
    (he : ‖B.1 - B.2‖ = e) (angle : ⟪(A.1 - A.2).re, B.1 - B.2⟫ ≤ d * e * x) :
    Apart A B s (√(d ^ 2 + e ^ 2 - 2 * d * e * x + 0.0001) - 0.01 - t) (e - t) (d - t) := by
  have le {u v : Space} (eq : A.1.re - B.1 - v = u) : ‖u‖ - t ≤ ‖v‖ := by
    grw [← eq, norm_sub_le, gap.2]; /-> ⊢ t + ‖v‖ - t ≤ ‖v‖ -/ simp
  have cosines := norm_sub_sq_real (A.1 - A.2).re (B.1 - B.2)
  --> cosines : ‖(A.1 - A.2).re - (B.1 - B.2)‖ ^ 2 = ‖(A.1 - A.2).re‖ ^ 2 - 2 * ⟪(A.1 - A.2).re, B.1 - B.2⟫ + ‖B.1 - B.2‖ ^ 2
  rw [hd, he] at cosines
  --> cosines : ‖(A.1 - A.2).re - (B.1 - B.2)‖ ^ 2 = d ^ 2 - 2 * ⟪(A.1 - A.2).re, B.1 - B.2⟫ + e ^ 2
  refine ⟨gap.1, le_trans ?_ (le (u := (A.1 - A.2).re - (B.1 - B.2)) ?_),
    he ▸ norm_sub_rev B.2 _ ▸ le (by abel), hd ▸ le (by simp)⟩
  --> ⊢ √(d ^ 2 + e ^ 2 - 2 * d * e * x + 1e-4) - 1e-2 - t ≤ ‖(A.1 - A.2).re - (B.1 - B.2)‖ - t
  · rw [sub_le_sub_iff_right, sub_le_iff_le_add, sqrt_le_left (by positivity)]
    --> ⊢ d ^ 2 + e ^ 2 - 2 * d * e * x + 1e-4 ≤ (‖(A.1 - A.2).re - (B.1 - B.2)‖ + 1e-2) ^ 2
    linarith [norm_nonneg ((A.1 - A.2).re - (B.1 - B.2))]
  --> ⊢ A.1.re - B.1 - (A.2.re - B.2) = (A.1 - A.2).re - (B.1 - B.2)
  · rw [ComplexPoint.re_sub]; /-> ⊢ A.1.re - B.1 - (A.2.re - B.2) = A.1.re - A.2.re - (B.1 - B.2) -/ abel

/-- An arm of length `s`, whose end we turn to the height `c`. -/
theorem IsAxis.arm {p : ComplexPoint} (hp : IsAxis (strip_height c / s) p) (hs : 0 < s)
    (hc : c < strip_heights) : AtHeight c (s • p) ∧ ‖(s • p).re‖ = grid_stretched c s := by
  simp [AtHeight, hc, norm_smul, hp.im, hp.norm_re, abs_of_pos hs, grid_stretched, grid_cosh_eq,
    sharp_arsinh_eq, mul_div_cancel₀ _ hs.ne']

/-- **The size of the integrand**, whether we reverse the real dipole or the complex one. -/
theorem Continuation.norm_touch_le (C : Continuation Γ) (H : HasFans) {A : ComplexEnds}
    {B : Dipole} {v : ComplexPoint} {calm : ℕ} {d x : ℝ} (hA : IsRod a c A) (hB : InShell b B)
    (hv : AtHeight c v) (im : {A.1.im, A.2.im} ⊆ ({0, v.im} : Set _))
    (real : calm ≠ 0 → ((ofSpace B.1 - A.1).dot (ofSpace B.1 - A.1)).im = 0)
    (gap : ‖A.1.re - B.1‖ ∈ Set.Icc s t)
    (long : ‖(A.1 - A.2).re‖ = d) (angle : ⟪(A.1 - A.2).re, B.1 - B.2⟫ ≤ d * shell_length b * x) :
    ‖touch a b (C.value a b · A) B‖ ≤ grid_hinged c calm a b d s t x ∧
    ‖touch b a (C.value a b B) A‖ ≤ grid_hinged c calm a b d s t x := by
  obtain ⟨xx, yy, xy, yx⟩ := apart_of_close gap long hB.2 angle
  --> xx : s ≤ ‖A.1.re - B.1‖
  --> yy : √(d ^ 2 + shell_length b ^ 2 - 2 * d * shell_length b * x + 1e-4) - 1e-2 - t ≤ ‖A.2.re - B.2‖
  --> xy : shell_length b - t ≤ ‖A.1.re - B.2‖;  yx : d - t ≤ ‖A.2.re - B.1‖
  have straight := C.norm_le H.toCaseChecks hA hB ⟨xx, yy, xy, yx⟩ long.ge hv im real
  --> straight : ‖C.value a b B A‖ ≤ grid_size c calm a b d s (√(d ^ 2 + shell_length b ^ 2 - 2 * d * shell_length b * x + 1e-4) - 1e-2 - t) (shell_length b - t) (d - t)
  refine ⟨Grid.norm_touch_le H.charges hA.shell hB.1 straight
      (C.norm_le H.toCaseChecks hA hB.swap ⟨xy, yx, xx, yy⟩ long.ge hv im nofun),
    (Grid.norm_touch_le H.charges hB.1 hA.shell straight ?_).trans_eq (mul_left_comm ..)⟩
  --> ⊢ ‖C.value a b B (Prod.swap A)‖ ≤ grid_size c 0 a b d (shell_length b - t) (d - t) s (√(d ^ 2 + shell_length b ^ 2 - 2 * d * shell_length b * x + 1e-4) - 1e-2 - t)
  rw [← C.swap]
  --> ⊢ ‖C.value a b (Prod.swap B) (Prod.swap (star (Prod.swap A)))‖ ≤ …
  exact C.norm_le H.toCaseChecks hA.star hB.swap ⟨xy, yx, xx, yy⟩ long.ge hv.star
    (by simpa [Set.insert_subset_iff] using im) nofun

namespace HasBalls

variable (H : HasBalls) (C : Continuation Γ) (ha : a < shell_count) (hb : b < shell_count)
include H C ha hb

/-- The integrand, in terms of an entire function of the gap. -/
theorem endPart_eq (n : Dir) (v : Space) :
    endPart Γ a b n v =
      touch a b (C.value a b · (dipoleFrom a (ofSpace v) (ofSpace Dir.up))) (dipoleFrom b 0 n) := by
  have hA := inShell_dipoleFrom H.charges ha v .up
  --> hA : InShell a (dipoleFrom a v ↑Dir.up)
  have hB := inShell_dipoleFrom H.charges hb 0 n
  --> hB : InShell b (dipoleFrom b 0 ↑n)
  simp only [touch, endPart, ← ofDipole_dipoleFrom, C.eq hA hB, C.eq hA hB.swap]

theorem continuous_endPart : Continuous fun p : Dir × Space => endPart Γ a b p.1 p.2 := by
  simp only [H.endPart_eq C ha hb, touch, dipoleFrom]; /-> ⊢ Continuous fun p => (starRingEnd ℂ) (tip a) * ((starRingEnd ℂ) (tip b) * C.value a b (0, 0 - shell_length b • ↑p.1) (ofSpace p.2, ofSpace p.2 - shell_length a • ofSpace ↑Dir.up) + tip b * C.value a b (0, 0 - shell_length b • ↑p.1).swap (ofSpace p.2, ofSpace p.2 - shell_length a • ofSpace ↑Dir.up)) -/ fun_prop

/-- The integrand is an entire function of the gap, and the checker bounds it by the height and the
real length of that gap. -/
theorem exists_shifted (θ φ : ℝ) :
    ∃ F, Differentiable ℂ F ∧ (∀ v, F (ofSpace v) = endPart Γ a b (polarDir θ φ) v) ∧
      ∀ {c calm v s t x}, AtHeight c v → (calm ≠ 0 → (v.dot v).im = 0) → ‖v.re‖ ∈ Set.Icc s t →
        cos θ ≤ x → ‖F v‖ ≤ grid_hinged c calm a b (shell_length a) s t x := by
  have entire := C.entire a b
  --> entire : ∀ (B : Dipole), Differentiable ℂ (C.value a b B)
  obtain ⟨long, long'⟩ := And.intro (H.charges.length a ha).1 (H.charges.length b hb).1
  --> long : 0 < shell_length a;  long' : 0 < shell_length b
  refine ⟨fun v =>
      touch a b (C.value a b · (dipoleFrom a v (ofSpace Dir.up))) (dipoleFrom b 0 (polarDir θ φ)),
    by unfold touch dipoleFrom; fun_prop, fun v => (H.endPart_eq C ha hb _ v).symm, ?_⟩
  --> ⊢ ∀ {c calm : ℕ} {v : ComplexPoint} {s t x : ℝ}, AtHeight c v → (calm ≠ 0 → (v.dot v).im = 0) → ‖v.re‖ ∈ Set.Icc s t → cos θ ≤ x → ‖(fun v => touch a b (fun x => C.value a b x (dipoleFrom a v (ofSpace ↑Dir.up))) (dipoleFrom b 0 ↑(polarDir θ φ))) v‖ ≤ …
  intro c calm v s t x hv real gap angle
  --> c calm : ℕ;  v : ComplexPoint;  s t x : ℝ;  hv : AtHeight c v;  real : calm ≠ 0 → (v.dot v).im = 0
  --> gap : ‖v.re‖ ∈ Set.Icc s t;  angle : cos θ ≤ x
  have hA := (isAxis_ofSpace .up).isRod (A := dipoleFrom a v (ofSpace Dir.up)) (c := c) ha
    (sub_sub_cancel ..) hv (by simpa [AtHeight, dipoleFrom] using hv)
  --> hA : IsRod a c (dipoleFrom a v (ofSpace ↑Dir.up))
  refine (C.norm_touch_le H.toHasFans hA
    (inShell_dipoleFrom H.charges hb 0 (polarDir θ φ)) hv ?_ ?_ ?_ ?_ ?_).1
  --> ⊢ {(dipoleFrom a v (ofSpace ↑Dir.up)).1.im, (dipoleFrom a v (ofSpace ↑Dir.up)).2.im} ⊆ {0, v.im}
  · simp [dipoleFrom]
  --> ⊢ calm ≠ 0 → ((ofSpace (dipoleFrom b 0 ↑(polarDir θ φ)).1 - (dipoleFrom a v (ofSpace ↑Dir.up)).1).dot (ofSpace (dipoleFrom b 0 ↑(polarDir θ φ)).1 - (dipoleFrom a v (ofSpace ↑Dir.up)).1)).im = 0
  · simpa [dipoleFrom, ComplexPoint.dot, ofSpace] using real
  --> ⊢ ‖(dipoleFrom a v (ofSpace ↑Dir.up)).1.re - (dipoleFrom b 0 ↑(polarDir θ φ)).1‖ ∈ Set.Icc s t
  · simpa [dipoleFrom] using gap
  --> ⊢ ‖((dipoleFrom a v (ofSpace ↑Dir.up)).1 - (dipoleFrom a v (ofSpace ↑Dir.up)).2).re‖ = shell_length a
  · simp [dipoleFrom, norm_smul, long.le]
  --> ⊢ ⟪((dipoleFrom a v (ofSpace ↑Dir.up)).1 - (dipoleFrom a v (ofSpace ↑Dir.up)).2).re, (dipoleFrom b 0 ↑(polarDir θ φ)).1 - (dipoleFrom b 0 ↑(polarDir θ φ)).2⟫ ≤ shell_length a * shell_length b * x
  · grw [← angle]
    --> ⊢ … ≤ shell_length a * shell_length b * cos θ
    simp [dipoleFrom, inner_space, polarDir, Dir.up, ComplexPoint.re, ofSpace, mul_assoc]

/-- **The error of the angle between the dipoles**, for the gap `v`. The second one turns about its
close end. -/
theorem tiltError_endPart_le (sym : IsSymmetric Γ) (hq : q < grid_rules) (hc : c < strip_heights)
    (pos : 0 < strip_height c) (v : Space) :
    tiltError (fullTilts q) (endPart Γ a b · v) ≤ grid_hinge_error c a b q ‖v‖ := by
  have entire := C.entire b a
  --> entire : ∀ (B : Dipole), Differentiable ℂ (C.value b a B)
  have hA := inShell_dipoleFrom H.charges ha v .up
  --> hA : InShell a (dipoleFrom a v ↑Dir.up)
  have hB := inShell_dipoleFrom H.charges hb 0
  --> hB : ∀ (n : Dir), InShell b (dipoleFrom b 0 ↑n)
  obtain ⟨long, long'⟩ := And.intro (H.charges.length a ha).1 (H.charges.length b hb).1
  --> long : 0 < shell_length a;  long' : 0 < shell_length b
  have hη := arsinh_pos_iff.2 (div_pos pos long')
  --> hη : 0 < arsinh (strip_height c / shell_length b)
  let F (p) := touch a b (C.value b a (dipoleFrom a v Dir.up)) (dipoleFrom b (ofSpace 0) p)
  have dF : Differentiable ℂ F := by simp only [F, touch, dipoleFrom, Prod.swap]; /-> ⊢ Differentiable ℂ fun p => (starRingEnd ℂ) (tip a) * ((starRingEnd ℂ) (tip b) * C.value b a (v, v - shell_length a • ↑Dir.up) (ofSpace 0, ofSpace 0 - shell_length b • p) + tip b * C.value b a (v, v - shell_length a • ↑Dir.up) (ofSpace 0 - shell_length b • p, ofSpace 0)) -/ fun_prop
  have cF := dF.continuous
  --> cF : Continuous F
  have eq (n : Dir) : F (ofSpace n) = endPart Γ a b n v := by
    simp only [F, touch, endPart, ← ofDipole_dipoleFrom, sym.comm (dipoleFrom a _ _),
      ← C.eq (hB n) hA, ← C.eq (hB n).swap hA]
    --> ⊢ (starRingEnd ℂ) (tip a) * ((starRingEnd ℂ) (tip b) * C.value b a (dipoleFrom a v ↑Dir.up) (ofDipole (dipoleFrom b 0 ↑n)) + tip b * C.value b a (dipoleFrom a v ↑Dir.up) (Prod.swap (ofDipole (dipoleFrom b 0 ↑n)))) = (starRingEnd ℂ) (tip a) * ((starRingEnd ℂ) (tip b) * C.value b a (dipoleFrom a v ↑Dir.up) (ofDipole (dipoleFrom b 0 ↑n)) + tip b * C.value b a (dipoleFrom a v ↑Dir.up) (ofDipole (dipoleFrom b 0 ↑n).swap))
    rfl
  simp only [grid_hinge_error, grid_defect_eq]
  --> ⊢ … ≤ (fullTilts q).defect (sharp_arsinh (strip_height c / shell_length b)) * ∑ half ∈ range 2, ∑ k ∈ range grid_ball_cells, 1 / 2 / ↑grid_ball_cells * (√(cos (grid_latitude k) ^ 2 + (strip_height c / shell_length b) ^ 2) * grid_hinged c 1 b a (grid_stretched c (shell_length b)) ‖v‖ ‖v‖ (grid_top_cosine half k))
  refine ((continues_axis F eq).tiltError_le (funext eq ▸ hasMean) (H.proper hq) hη).trans
    (mul_le_mul_of_nonneg_left (mean_edge_le H.zones_pos hη fun σ k θ zone z re im =>
        mean_le_const (.of_forall fun φ => norm_mul_le_of_le (zone.norm_sin_le re im) ?_))
      (Tilts.defect_nonneg _ hη))
  -- Only its far end is complex.
  --> σ k : ℕ;  θ : ℝ;  zone : InZone grid_ball_cells σ k θ;  z : ℂ;  re : cos z.re = cos θ
  --> im : |z.im| = arsinh (strip_height c / shell_length b);  φ : ℝ
  --> ⊢ ‖F (axis z ↑φ)‖ ≤ grid_hinged c 1 b a (grid_stretched c (shell_length b)) ‖v‖ ‖v‖ (grid_top_cosine σ k)
  have hp := onRing_tilt im φ
  --> hp : OnRing 2 (strip_height c / shell_length b) (cos z.re) (sin z.re) φ (axis z ↑φ)
  obtain ⟨high, arm⟩ := hp.arm long' hc
  --> high : AtHeight c (shell_length b • axis z ↑φ)
  --> arm : ‖(shell_length b • axis z ↑φ).re‖ = grid_stretched c (shell_length b)
  have far := high.ofSpace_sub 0
  --> far : AtHeight c (ofSpace 0 - shell_length b • axis z ↑φ)
  refine (C.norm_touch_le H.toHasFans
    (hp.isRod (A := dipoleFrom b (ofSpace 0) _) hb
      (sub_sub_cancel ..) ⟨hc, by simp [dipoleFrom, pos.le]⟩ far) hA far
    (by simp [dipoleFrom]) (fun _ => by simp [dipoleFrom, ComplexPoint.dot, ofSpace])
    (by simp [dipoleFrom]) (by simpa [dipoleFrom] using arm) ?_).2
  --> ⊢ ⟪((dipoleFrom b (ofSpace 0) (axis z ↑φ)).1 - (dipoleFrom b (ofSpace 0) (axis z ↑φ)).2).re, (dipoleFrom a v ↑Dir.up).1 - (dipoleFrom a v ↑Dir.up).2⟫ ≤ grid_stretched c (shell_length b) * shell_length a * grid_top_cosine σ k
  grw [← arm, ← zone.cos_le, ← re, re_smul_point, norm_smul, hp.norm_re, cosh_arsinh]
  --> ⊢ … ≤ ‖shell_length b‖ * √(1 + (strip_height c / shell_length b) ^ 2) * shell_length a * cos z.re
  simp [dipoleFrom, inner_space, hp.parts.1, Dir.up, stretch, abs_of_pos long']
  --> ⊢ shell_length b * (… * cos z.re) * shell_length a ≤ shell_length b * √(1 + (strip_height c / shell_length b) ^ 2) * shell_length a * cos z.re
  linarith

/-- **The error of the gap's length**, while all angles are still continuous. -/
theorem norm_coreError_onEnds_le {ladder : ℕ} (ball : IsBall ladder) (hc : c < strip_heights)
    (pos : 0 < strip_height c) :
    ‖coreError ladder (onEnds Γ a b)‖ ≤ ∑ σ ∈ range 2, ∑ k ∈ range grid_ball_cells,
      (sin (grid_latitude (k + 1)) - sin (grid_latitude k)) / 2 *
        (grid_core_defect ladder (strip_height c) * grid_hinged c 0 a b (shell_length a) 0
          (grid_stretched c (grid_ball ladder)) (grid_top_cosine σ k)) := by
  obtain ⟨mean, continuous⟩ := ball.coreError_mean (f := fun n s => ∫ m, endPart Γ a b n (s • m) ∂𝕊)
    (continuous_mean ((H.continuous_endPart C ha hb).comp₂ (by fun_prop) (by fun_prop)))
  --> mean : (coreError ladder fun s => ∫ (n : Dir), ∫ (m : Dir), endPart Γ a b (↑n) (s • ↑m) ∂𝕊 ∂𝕊) = ∫ (n : Dir), coreError ladder fun s => ∫ (m : Dir), endPart Γ a b (↑n) (s • ↑m) ∂𝕊 ∂𝕊
  --> continuous : Continuous fun n => coreError ladder fun s => ∫ (m : Dir), endPart Γ a b (↑n) (s • ↑m) ∂𝕊
  refine (congrArg norm mean).trans_le
    (norm_mean_dir_le H.zones_pos (fun σ k θ zone φ => ?_) continuous)
  --> σ k : ℕ;  θ : ℝ;  zone : InZone grid_ball_cells σ k θ;  φ : ℝ
  --> ⊢ ‖coreError ladder fun s => ∫ (m : Dir), endPart Γ a b (↑(polarDir θ φ)) (s • ↑m) ∂𝕊‖ ≤ … * …
  obtain ⟨F, dF, eq, le⟩ := H.exists_shifted C ha hb θ φ
  --> F : ComplexPoint → ℂ;  dF : Differentiable ℂ F
  --> eq : ∀ (v : Space), F (ofSpace v) = endPart Γ a b (↑(polarDir θ φ)) v
  --> le : ∀ {c calm : ℕ} {v : ComplexPoint} {s t x : ℝ}, AtHeight c v → (calm ≠ 0 → (v.dot v).im = 0) → ‖v.re‖ ∈ Set.Icc s t → cos θ ≤ x → ‖F v‖ ≤ grid_hinged c calm a b (shell_length a) s t x
  have cF := dF.continuous
  --> cF : Continuous F
  convert ball.norm_coreError_le H.core_pos pos (f := fun z => ∫ m, F (z • ofSpace m) ∂𝕊)
    (differentiable_mean (by fun_prop)) (fun z => ?_) fun z re im =>
      norm_mean_le fun m => le (calm := 0) ⟨hc, ?_⟩ nofun ⟨norm_nonneg _, ?_⟩ zone.cos_le
  --> x✝ : Dir  ⊢ endPart Γ a b (↑(polarDir θ φ)) (x✝¹ • ↑x✝) = F (↑x✝¹ • ofSpace ↑x✝)
  · simp [smul_ofSpace, eq]
  --> z : ℂ  ⊢ ∫ (m : Dir), F (-z • ofSpace ↑m) ∂𝕊 = ∫ (m : Dir), F (z • ofSpace ↑m) ∂𝕊
  · rw [← mean_dir_neg]; congr! 3; ext; /-> x✝¹ : Dir;  x✝ : Fin 3  ⊢ (-z • ofSpace ↑(-x✝¹)) x✝ = (z • ofSpace ↑x✝¹) x✝ -/ simp [ofSpace]
  --> z : ℂ;  re : |z.re| ≤ grid_ball ladder * cosh (arsinh (strip_height c / grid_ball ladder))
  --> im : |z.im| ≤ strip_height c;  m : Dir  ⊢ ‖(z • ofSpace ↑m).im‖ ≤ strip_height c
  · simpa [norm_smul]
  --> z : ℂ;  re : |z.re| ≤ grid_ball ladder * cosh (arsinh (strip_height c / grid_ball ladder))
  --> im : |z.im| ≤ strip_height c;  m : Dir  ⊢ ‖(z • ofSpace ↑m).re‖ ≤ grid_stretched c (grid_ball ladder)
  · simpa [norm_smul, grid_stretched, grid_cosh_eq, sharp_arsinh_eq] using re

end HasBalls

namespace HasBalls

variable (H : HasBalls) (hp : p < grid_pairs) (C : Continuation Γ) (hΓ : IsCorrelation Γ)
  (sym : IsSymmetric Γ) {job i : ℕ} (e : 2 * p + 1 = job)
include H hp C hΓ sym e

/-- The errors of the three angles of a block. -/
theorem onEnds_le (hi : i < grid_blocks job) :
    letI s := grid_rung (grid_ladder job) i
    (onEnds Γ (grid_shell job 0) (grid_shell job 1) s).re ≤
      (gridGlobe job i).sum (endTerm dataMove Γ (shell_length (grid_shell job 0))
          (shell_length (grid_shell job 1)) s) +
        grid_rung_error job i := by
  have shell := H.shells job (e ▸ (job_lt hp).2)
  --> shell : ∀ side < 2, grid_shell job side < shell_count
  have lift := (H.lifts job (e ▸ (job_lt hp).2)).2.2 i hi
  --> lift : ∀ side < 2, grid_block_lift job i side < strip_heights ∧ 0 < strip_height (grid_block_lift job i side)
  obtain ⟨ends, ball, rungs⟩ := e ▸ H.ladders p hp
  --> ends : grid_at_ends job = 1;  ball : grid_ladder job < grid_balls
  --> rungs : grid_blocks job = grid_rungs (grid_ladder job)
  obtain ⟨rule, turns⟩ := (e ▸ H.globes p hp) i hi
  --> rule : ∀ side < 2, grid_rule job i side < grid_rules ∧ grid_copies (grid_rule job i side) = 1
  --> turns : ∀ j < grid_nodes (grid_rule job i 1), 0 < grid_ring_turns (grid_fan job i 1) j
  simp only [Nat.forall_lt_succ_right, Nat.not_lt_zero, false_imp_iff, implies_true,
    true_and] at shell lift rule
  --> shell : grid_shell job 0 < shell_count ∧ grid_shell job 1 < shell_count
  --> lift : (grid_block_lift job i 0 < strip_heights ∧ 0 < strip_height (grid_block_lift job i 0)) ∧ grid_block_lift job i 1 < strip_heights ∧ 0 < strip_height (grid_block_lift job i 1)
  --> rule : (grid_rule job i 0 < grid_rules ∧ grid_copies (grid_rule job i 0) = 1) ∧ grid_rule job i 1 < grid_rules ∧ grid_copies (grid_rule job i 1) = 1
  have outer := H.proper rule.1.1
  --> outer : (fullTilts (grid_rule job i 0)).IsProper
  have inner := H.proper rule.2.1
  --> inner : (fullTilts (grid_rule job i 1)).IsProper
  have pos := ((H.balls _ ball).2 i (rungs ▸ hi)).1
  --> pos : 0 < grid_rung (grid_ladder job) i
  let T (n m : Space) :=
    endPart Γ (grid_shell job 0) (grid_shell job 1) n (grid_rung (grid_ladder job) i • m)
  have cT : Continuous fun p : Dir × Dir => T p.1 p.2 :=
    (H.continuous_endPart C shell.1 shell.2).comp₂ (by fun_prop) (by fun_prop)
  have axial : IsAxial (T · ·) := isAxial_of_map fun U up n m => by
    --> U : Space ≃ₗᵢ[ℝ] Space;  up : U ↑Dir.up = ↑Dir.up;  n m : Space  ⊢ T (U n) (U m) = T n m
    simp only [T, endPart, touch, ← sym.motion U.toAffineIsometryEquiv (dipoleFrom _ (_ • m) _)]
    simp [dipoleFrom, up]
  have key := (Complex.re_le_norm _).trans
    (norm_sub_globeSum_le (G := fullGlobe job i) outer inner axial cT)
  rw [Complex.sub_re, re_globeSum outer inner, sum_fullGlobe, rule.1.2, rule.2.2,
    sub_le_iff_le_add', integral_prod _ (hasMean cT)] at key
  -- First the second dipole turns about its end, and then the gap.
  refine key.trans (add_le_add (by simp [endTerm_eq hΓ, Globe.sum, T]) (add_le_add ?_ ?_))
  --> ⊢ ∫ (c : ℝ), tiltError (fullGlobe job i).outer fun x => T ↑x ↑(polarDir (arccos c) 0) ∂heightMeasure ≤ grid_hinge_error (grid_block_lift job i 0) (grid_shell job 0) (grid_shell job 1) (grid_rule job i 0) (grid_rung (grid_ladder job) i)
  · refine mean_le_const (.of_forall fun c => ?_) fun _ => norm_nonneg _
    --> c : ℝ  ⊢ (tiltError (fullGlobe job i).outer …) ≤ …
    refine (H.tiltError_endPart_le C shell.1 shell.2 sym rule.1.1 lift.1.1 lift.1.2 _).trans_eq ?_
    --> ⊢ grid_hinge_error (grid_block_lift job i 0) (grid_shell job 0) (grid_shell job 1) (grid_rule job i 0) ‖grid_rung (grid_ladder job) i • ↑(polarDir (arccos c) 0)‖ = …
    rw [Dir.norm_smul, abs_of_pos pos]
  refine sum_le_sum fun k hk => mul_le_mul_of_nonneg_left ?_ (outer k (mem_range.1 hk)).2
  --> k : ℕ;  hk : k ∈ range (fullGlobe job i).outer.size  ⊢ (long)
  obtain ⟨F, dF, eq, le⟩ :=
    H.exists_shifted C shell.1 shell.2 ((fullTilts (grid_rule job i 0)).angle k) 0
  --> F : ComplexPoint → ℂ;  dF : Differentiable ℂ F
  --> eq : ∀ (v : Space), F (ofSpace v) = endPart Γ (grid_shell job 0) (grid_shell job 1) (↑(polarDir ((fullTilts (grid_rule job i 0)).angle k) 0)) v
  --> le : ∀ {c calm : ℕ} {v : ComplexPoint} {s t x : ℝ}, AtHeight c v → (calm ≠ 0 → (v.dot v).im = 0) → ‖v.re‖ ∈ Set.Icc s t → cos ((fullTilts (grid_rule job i 0)).angle k) ≤ x → ‖F v‖ ≤ grid_hinged c calm (grid_shell job 0) (grid_shell job 1) (shell_length (grid_shell job 0)) s t x
  --> ⊢ (long)
  simp only [fullGlobe, grid_turns, ends, one_ne_zero, ↓reduceIte]
  refine sphereErrors_le (F := fun p => F (grid_rung (grid_ladder job) i • p))
    (div_pos lift.2.2 pos) inner turns (axial.flip.even · _) (by fun_prop)
    (fun m => by simp only [smul_ofSpace, eq, T]) fun p hp => ?_
  --> hp✝ : p✝ < grid_pairs;  e : 2 * p✝ + 1 = job;  p : ComplexPoint
  --> hp : IsAxis (strip_height (grid_block_lift job i 1) / grid_rung (grid_ladder job) i) p
  --> ⊢ ‖F (grid_rung (grid_ladder job) i • p)‖ ≤ grid_hinged (grid_block_lift job i 1) 1 (grid_shell job 0) (grid_shell job 1) (shell_length (grid_shell job 0)) (grid_stretched (grid_block_lift job i 1) (grid_rung (grid_ladder job) i)) (grid_stretched (grid_block_lift job i 1) (grid_rung (grid_ladder job) i)) (grid_cosine (grid_rule job i 0) k)
  obtain ⟨high, arm⟩ := hp.arm pos lift.2.1
  --> high : AtHeight (grid_block_lift job i 1) (grid_rung (grid_ladder job) i • p)
  --> arm : ‖(grid_rung (grid_ladder job) i • p).re‖ = grid_stretched (grid_block_lift job i 1) (grid_rung (grid_ladder job) i)
  exact le high (fun _ => by rw [hp.dot_smul, ← Complex.ofReal_pow, Complex.ofReal_im])
    ⟨arm.ge, arm.le⟩ (outer.cos_angle (mem_range.1 hk)).le

/-- **The integral over the ball** is at most the sum of its job, and an error. -/
theorem integral_onEnds_le (pos : 0 ≤ grid_volume job) :
    grid_volume job * (∫ s in 0..grid_ball (grid_ladder job),
        coreWeight s • onEnds Γ (grid_shell job 0) (grid_shell job 1) s).re ≤
      jobSum Γ job + grid_volume job * grid_ball_error job := by
  have shell := H.shells job (e ▸ (job_lt hp).2)
  --> shell : ∀ side < 2, grid_shell job side < shell_count
  obtain ⟨lift, height, -⟩ := H.lifts job (e ▸ (job_lt hp).2)
  --> lift : grid_radial_lift job < strip_heights;  height : 0 < strip_height (grid_radial_lift job)
  obtain ⟨ends, ball, rungs⟩ := e ▸ H.ladders p hp
  --> ends : grid_at_ends job = 1;  ball : grid_ladder job < grid_balls
  --> rungs : grid_blocks job = grid_rungs (grid_ladder job)
  have key := (Complex.re_le_norm _).trans (H.norm_coreError_onEnds_le C (shell 0 two_pos)
    (shell 1 one_lt_two) (H.balls _ ball) lift height)
  simp only [coreError, Complex.sub_re, sub_le_iff_le_add, Complex.re_sum, Complex.smul_re,
    ← rungs] at key
  grw [key,
    sum_le_sum fun i hi => smul_le_smul_of_nonneg_left (H.onEnds_le hp C hΓ sym e (mem_range.1 hi))
      ((H.balls _ ball).2 i (rungs ▸ mem_range.1 hi)).2.2]
  simp only [jobSum, grid_weight, grid_ball_error, ends, one_ne_zero, ↓reduceIte, mul_assoc,
    ← mul_sum, smul_eq_mul, mul_add, sum_add_distrib]
  exact (add_left_comm ..).le

end HasBalls

end Jellium.Sharp.Grid

end

end Jellium.Upper.Sharp.Quadrature.Ball

section Jellium.Upper.Sharp.Quadrature.Tail

/-!
# The norm of the remainder

Where we have no grid, we multiply this by the norm of the energy: for pairs of shells with tiny
charges, and for all pairs at large distances.

This norm is that in `L²` over the vector between the middles, for fixed axes. We bound the
remainder by a taper, which is constant on layers of the thickness 2, and then falls like `1 / r⁴`.
Its argument is either the least of the four gaps, or the distance of the middles, which exceeds
that by at most some *slack*.

## Main statements

* `HasTails.farLe_whole` and `HasTails.farLe`: over all distances, and beyond a given one.
-/

open MeasureTheory Finset Real Numerics Jellium.Math Jellium.Kick Jellium.Growth Jellium.Dipoles
open scoped Shortcuts

noncomputable section

namespace Jellium.Sharp.Grid

/-- The assertion of `Tails.py`, all that comes before it, and the bounds on single dipoles. -/
structure HasTails : Prop extends HasBalls where
  tapers : HasTapers
  solved : AllSolved
  /-- Beyond the last layer, all tapers of `Majorants.lean` are in their tails. -/
  last : (grid_taper_longest + 1) * grid_taper_step + move_longest ≤ (grid_last_layer + 1) * 2

/-- The remainder of two shells, by their axes and their distance. -/
abbrev shellRemainder (a b : ℕ) := onShells (remainder dataPhase) (shell_length a) (shell_length b)

/-- The squared norm of the remainder beyond the distance `X` is at most `M`, for all axes. -/
def FarLe (a b : ℕ) (X M : ℝ) : Prop :=
  ∀ n m : Dir, IntegralLe ({r | X ≤ ‖r‖}.indicator (‖shellRemainder a b (n, m) ·‖ ^ 2)) M

/-- The checker's majorant of the remainder. -/
def layers (a b : ℕ) (slack : ℝ) (near : ℕ) : Taper :=
  ⟨grid_last_layer, grid_layer a b slack near, fun _ => abs_nonneg _⟩

variable {a b near : ℕ} {A B : Dipole} {X slack : ℝ} {x y z : Space}

namespace HasTails

variable (H : HasTails)
include H

/-- The continuation of the remainder. -/
def continuation : Continuation (remainder dataPhase) :=
  (nonempty_continuation H.tapers (H.charges.length · · |>.1) H.solved).some

section Dipoles

variable (hA : InShell a A) (hB : InShell b B)
include hA hB

/-- The majorant applies at `z`, if no gap is much shorter. -/
theorem sq_le_layers (hs : slack ∈ Set.Icc 0 move_longest)
    (gaps : ∀ {x y}, IsEnd A x → IsEnd B y → ‖z‖ - slack ≤ ‖x - y‖)
    (close : near ≠ 0 → ‖remainder dataPhase A B‖ ≤ grid_near a b (layerOf 2 z)) :
    ‖remainder dataPhase A B‖ ^ 2 ≤ ((layers a b slack near).pow 2).eval 2 z := by
  refine (pow_le_pow_left₀ (norm_nonneg _) ?_ 2).trans (Taper.eval_pow_le _ two_ne_zero)
  --> ⊢ ‖remainder dataPhase A B‖ ≤ (layers a b slack near).eval 2 z
  have step := H.tapers.step_pos
  --> step : 0 < grid_taper_step
  have far {k θ capped} pos one le := AreFar.norm_remainder_le (k := k) (θ := θ)
    (capped := capped) ⟨hA, hB, pos, one, le⟩ H.tapers H.solved
  --> far : ∀ {k : ℕ} {θ : ℝ} {capped : ℕ}, 0 < θ → θ ≤ 1 → (∀ {x y : Space}, IsEnd A x → IsEnd B y → ∀ (w : ℕ), between w x y ≤ θ * grid_beyond w k) → (capped ≠ 0 → θ = 1) → ‖remainder dataPhase A B‖ ≤ θ * grid_far a b k capped
  obtain ⟨-, e⟩ | ⟨t, ht, hz, e⟩ := (layers a b slack near).eval_cases two_pos z <;> rw [e] <;>
    dsimp only [layers] at * <;> grw [grid_layer, ← le_abs_self]
  --> e : { last := grid_last_layer, value := grid_layer a b slack near, nonneg := ⋯ }.eval 2 z = grid_layer a b slack near (layerOf 2 z)
  --> ⊢ ‖remainder dataPhase A B‖ ≤ if layerOf 2 z < near ∧ layerOf 2 z < grid_last_layer then min (grid_far a b (grid_floor ((↑(layerOf 2 z) * 2 - slack) / grid_taper_step)) (grid_last_layer - layerOf 2 z)) (grid_near a b (layerOf 2 z)) else grid_far a b (grid_floor ((↑(layerOf 2 z) * 2 - slack) / grid_taper_step)) (grid_last_layer - layerOf 2 z)
  · suffices key : _ by split; /-> key : ?m.238;  h✝ : layerOf 2 z < near ∧ layerOf 2 z < grid_last_layer  ⊢ ‖remainder dataPhase A B‖ ≤ … -/ exacts [le_min key (close (by omega)), key]
    --> ⊢ ‖remainder dataPhase A B‖ ≤ …
    exact H.tapers.norm_remainder_le H.solved hA hB fun hx hy => by
      --> hx : IsEnd A u✝;  hy : IsEnd B v✝  ⊢ ↑(layerOf 2 z) * 2 - slack ≤ ‖u✝ - v✝‖
      grw [(mem_layerOf two_pos z).1, gaps hx hy]
  -- In the tail, the remainder falls by the same factor as all tapers.
  --> t : ℝ;  ht : t ≥ 1;  hz : t * ((↑grid_last_layer + 1) * 2) = ‖z‖
  --> e : { last := grid_last_layer, value := grid_layer a b slack near, nonneg := ⋯ }.eval 2 z = grid_layer a b slack near grid_last_layer / t ^ 4
  --> ⊢ ‖remainder dataPhase A B‖ ≤ (if grid_last_layer < near ∧ grid_last_layer < grid_last_layer then min (grid_far a b (grid_floor ((↑grid_last_layer * 2 - slack) / grid_taper_step)) (grid_last_layer - grid_last_layer)) (grid_near a b grid_last_layer) else grid_far a b (grid_floor ((↑grid_last_layer * 2 - slack) / grid_taper_step)) (grid_last_layer - grid_last_layer)) / t ^ 4
  rw [ite_eq_right (by omega), div_eq_inv_mul]
  --> ⊢ ‖remainder dataPhase A B‖ ≤ (t ^ 4)⁻¹ * …
  refine far (by positivity) (by bound)
    (fun hx hy w => (H.tapers.between_le_far ht ?_).trans_eq (div_eq_inv_mul ..)) (by omega)
  --> hx : IsEnd A x✝;  hy : IsEnd B y✝;  w : ℕ
  --> ⊢ t * ((↑grid_taper_longest + 1) * grid_taper_step) ≤ ‖x✝ - y✝‖
  grw [← gaps hx hy, ← hz, ← H.last, ← hs.2]
  --> ⊢ … ≤ t * ((↑grid_taper_longest + 1) * grid_taper_step + slack) - slack
  nlinarith [hs.1]

/-- The size of the remainder, if the least gap is that between the ends `x` and `y`. -/
theorem norm_le_near (hx : IsEnd A x) (hy : IsEnd B y)
    (least : ∀ {x' y'}, IsEnd A x' → IsEnd B y' → ‖x - y‖ ≤ ‖x' - y'‖) :
    ‖remainder dataPhase A B‖ ≤ grid_near a b (layerOf 2 (x - y)) := by
  wlog e : x = A.1 generalizing A B
  --> this : ∀ {A B : Dipole}, InShell a A → InShell b B → IsEnd A x → IsEnd B y → (∀ {x' y' : Space}, IsEnd A x' → IsEnd B y' → ‖x - y‖ ≤ ‖x' - y'‖) → x = A.1 → ‖remainder dataPhase A B‖ ≤ grid_near a b (layerOf 2 (x - y))
  --> e : ¬x = A.1
  · have swap {A : Dipole} {x} (h : IsEnd A x) : IsEnd A.swap x := by cases h; /-> hx : IsEnd A✝ x;  least : ∀ {x' y' : Space}, IsEnd A✝ x' → IsEnd B y' → ‖x - y‖ ≤ ‖x' - y'‖;  this : ∀ {A B : Dipole}, InShell a A → InShell b B → IsEnd A x → IsEnd B y → (∀ {x' y' : Space}, IsEnd A x' → IsEnd B y' → ‖x - y‖ ≤ ‖x' - y'‖) → x = A.1 → ‖remainder dataPhase A B‖ ≤ grid_near a b (layerOf 2 (x - y));  e : ¬x = A✝.1  ⊢ IsEnd (Prod.swap A) A.1 -/ exacts [.snd, .fst]
    rw [← Complex.norm_conj, ← (isSymmetric_remainder isPhase_dataPhase).swap]
    --> ⊢ ‖remainder dataPhase (Prod.swap A) (Prod.swap B)‖ ≤ grid_near a b (layerOf 2 (x - y))
    exact this hA.swap hB.swap (swap hx) (swap hy) (fun h h' => least (swap h) (swap h'))
      (by cases hx <;> trivial)
  --> e : x = A.1
  subst e
  --> hx : IsEnd A A.1;  least : ∀ {x' y' : Space}, IsEnd A x' → IsEnd B y' → ‖A.1 - y‖ ≤ ‖x' - y'‖
  --> ⊢ ‖remainder dataPhase A B‖ ≤ grid_near a b (layerOf 2 (A.1 - y))
  obtain ⟨low, high⟩ := mem_layerOf two_pos (A.1 - y)
  --> low : ↑(layerOf 2 (A.1 - y)) * 2 ≤ ‖A.1 - y‖;  high : ‖A.1 - y‖ < (↑(layerOf 2 (A.1 - y)) + 1) * 2
  have all {x y} (hx : IsEnd A x) (hy : IsEnd B y) := low.trans (least hx hy)
  --> all : ∀ {x y_1 : Space}, IsEnd A x → IsEnd B y_1 → ↑(layerOf 2 (A.1 - y)) * 2 ≤ ‖x - y_1‖
  have gaps (y') := gaps_le high.le (A.1 - A.2) (y - y')
  --> gaps : ∀ (y' : Space), |‖A.1 - A.2‖ - ‖y - y'‖| - (↑(layerOf 2 (A.1 - y)) + 1) * 2 ≤ ‖A.1 - y - (A.1 - A.2) - -(y - y')‖ ∧ ‖y - y'‖ - (↑(layerOf 2 (A.1 - y)) + 1) * 2 ≤ ‖A.1 - y - -(y - y')‖ ∧ ‖A.1 - A.2‖ - (↑(layerOf 2 (A.1 - y)) + 1) * 2 ≤ ‖A.1 - y - (A.1 - A.2)‖
  simp only [hA.2, sub_sub_sub_cancel_left, neg_sub, sub_sub_sub_cancel_right] at gaps
  --> gaps : ∀ (y' : Space), |shell_length a - ‖y - y'‖| - (↑(layerOf 2 (A.1 - y)) + 1) * 2 ≤ ‖A.2 - y'‖ ∧ … ≤ ‖A.1 - y'‖ ∧ shell_length a - (↑(layerOf 2 (A.1 - y)) + 1) * 2 ≤ ‖A.2 - y‖
  cases hy <;> [apply le_max_of_le_left; apply le_max_of_le_right] <;>
    apply H.continuation.norm_real_le H.toCaseChecks hA hB
  --> least : ∀ {x' y' : Space}, IsEnd A x' → IsEnd B y' → ‖A.1 - B.1‖ ≤ ‖x' - y'‖
  --> low : ↑(layerOf 2 (A.1 - B.1)) * 2 ≤ ‖A.1 - B.1‖
  --> high : ‖A.1 - B.1‖ < (↑(layerOf 2 (A.1 - B.1)) + 1) * 2
  --> all : ∀ {x y : Space}, IsEnd A x → IsEnd B y → ↑(layerOf 2 (A.1 - B.1)) * 2 ≤ ‖x - y‖
  --> gaps : ∀ (y' : Space), |shell_length a - ‖B.1 - y'‖| - (↑(layerOf 2 (A.1 - B.1)) + 1) * 2 ≤ ‖A.2 - y'‖ ∧ ‖B.1 - y'‖ - (↑(layerOf 2 (A.1 - B.1)) + 1) * 2 ≤ ‖A.1 - y'‖ ∧ shell_length a - (↑(layerOf 2 (A.1 - B.1)) + 1) * 2 ≤ ‖A.2 - B.1‖
  --> ⊢ Apart (ofDipole A) B (↑(layerOf 2 (A.1 - B.1)) * 2) ((fun length => max (↑(layerOf 2 (A.1 - B.1)) * 2) (length - (↑(layerOf 2 (A.1 - B.1)) + 1) * 2)) |shell_length a - shell_length b|) ((fun length => max (↑(layerOf 2 (A.1 - B.1)) * 2) (length - (↑(layerOf 2 (A.1 - B.1)) + 1) * 2)) (shell_length b)) ((fun length => max (↑(layerOf 2 (A.1 - B.1)) * 2) (length - (↑(layerOf 2 (A.1 - B.1)) + 1) * 2)) (shell_length a))
  · obtain ⟨h₁, h₂, h₃⟩ := hB.2 ▸ gaps B.2
    --> h₁ : |shell_length a - shell_length b| - (↑(layerOf 2 (A.1 - B.1)) + 1) * 2 ≤ ‖A.2 - B.2‖
    --> h₂ : shell_length b - (↑(layerOf 2 (A.1 - B.1)) + 1) * 2 ≤ ‖A.1 - B.2‖
    --> h₃ : shell_length a - (↑(layerOf 2 (A.1 - B.1)) + 1) * 2 ≤ ‖A.2 - B.1‖
    exact ⟨low, max_le (all .snd .snd) h₁, max_le (all .fst .snd) h₂, max_le (all .snd .fst) h₃⟩
  --> least : ∀ {x' y' : Space}, IsEnd A x' → IsEnd B y' → ‖A.1 - B.2‖ ≤ ‖x' - y'‖
  --> low : ↑(layerOf 2 (A.1 - B.2)) * 2 ≤ ‖A.1 - B.2‖
  --> high : ‖A.1 - B.2‖ < (↑(layerOf 2 (A.1 - B.2)) + 1) * 2
  --> all : ∀ {x y : Space}, IsEnd A x → IsEnd B y → ↑(layerOf 2 (A.1 - B.2)) * 2 ≤ ‖x - y‖
  --> gaps : ∀ (y' : Space), |shell_length a - ‖B.2 - y'‖| - (↑(layerOf 2 (A.1 - B.2)) + 1) * 2 ≤ ‖A.2 - y'‖ ∧ ‖B.2 - y'‖ - (↑(layerOf 2 (A.1 - B.2)) + 1) * 2 ≤ ‖A.1 - y'‖ ∧ shell_length a - (↑(layerOf 2 (A.1 - B.2)) + 1) * 2 ≤ ‖A.2 - B.2‖
  --> ⊢ Apart (ofDipole A) B ((fun length => max (↑(layerOf 2 (A.1 - B.2)) * 2) (length - (↑(layerOf 2 (A.1 - B.2)) + 1) * 2)) (shell_length b)) ((fun length => max (↑(layerOf 2 (A.1 - B.2)) * 2) (length - (↑(layerOf 2 (A.1 - B.2)) + 1) * 2)) (shell_length a)) (↑(layerOf 2 (A.1 - B.2)) * 2) ((fun length => max (↑(layerOf 2 (A.1 - B.2)) * 2) (length - (↑(layerOf 2 (A.1 - B.2)) + 1) * 2)) |shell_length a - shell_length b|)
  · obtain ⟨h₁, h₂, h₃⟩ := (norm_sub_rev ..).trans hB.2 ▸ gaps B.1
    --> h₁ : |shell_length a - shell_length b| - (↑(layerOf 2 (A.1 - B.2)) + 1) * 2 ≤ ‖A.2 - B.1‖
    --> h₂ : shell_length b - (↑(layerOf 2 (A.1 - B.2)) + 1) * 2 ≤ ‖A.1 - B.1‖
    --> h₃ : shell_length a - (↑(layerOf 2 (A.1 - B.2)) + 1) * 2 ≤ ‖A.2 - B.2‖
    exact ⟨max_le (all .fst .fst) h₂, max_le (all .snd .snd) h₃, low, max_le (all .snd .fst) h₁⟩

/-- One of the four gaps is the least, so the squared remainder is below a sum of four tapers. -/
theorem sq_le_sum :
    letI T := ((layers a b 0 near).pow 2).eval 2
    ‖remainder dataPhase A B‖ ^ 2 ≤
      T (A.1 - B.1) + T (A.1 - B.2) + T (A.2 - B.1) + T (A.2 - B.2) := by
  have finite (A : Dipole) : {x | IsEnd A x}.Finite :=
    (Set.toFinite {A.1, A.2}).subset (by rintro _ ⟨⟩ <;> simp)
  obtain ⟨⟨x, y⟩, ⟨hx, hy⟩, least⟩ := Set.exists_min_image _ (fun p => ‖p.1 - p.2‖)
    ((finite A).prod (finite B)) ⟨(A.1, B.1), .fst, .fst⟩
  --> x y : Space;  least : ∀ b ∈ {x | IsEnd A x} ×ˢ {x | IsEnd B x}, ‖(x, y).1 - (x, y).2‖ ≤ ‖b.1 - b.2‖
  --> hx : (x, y).1 ∈ {x | IsEnd A x};  hy : (x, y).2 ∈ {x | IsEnd B x}
  have length := H.charges.length a hA.1
  --> length : 0 < shell_length a ∧ shell_length a ≤ move_longest
  grw [H.sq_le_layers (near := near) (z := x - y) hA hB ⟨le_rfl, length.1.le.trans length.2⟩
    (fun hx hy => (sub_zero _).trans_le (least (_, _) ⟨hx, hy⟩))
    fun _ => H.norm_le_near hA hB hx hy fun hx hy => least (_, _) ⟨hx, hy⟩]
  --> ⊢ ((layers a b 0 near).pow 2).eval 2 (x - y) ≤ …
  have pos (x y) := @Taper.eval_nonneg (x - y) ((layers a b 0 near).pow 2) 2
  --> pos : ∀ (x y : Space), 0 ≤ ((layers a b 0 near).pow 2).eval 2 (x - y)
  cases hx <;> cases hy <;> linarith [pos A.1 B.1, pos A.1 B.2, pos A.2 B.1, pos A.2 B.2]

end Dipoles

variable (ha : a < shell_count) (le : b ≤ a)
include ha le

/-- **The norm at all distances.** -/
theorem farLe_whole : FarLe a b X (grid_whole_square a b) := fun n m => by
  --> ⊢ IntegralLe ({r | X ≤ ‖r‖}.indicator fun x => ‖shellRemainder a b (↑n, ↑m) x‖ ^ 2) (grid_whole_square a b)
  rw [grid_whole_square, ite_eq_left le]
  --> ⊢ IntegralLe … (4 * grid_layers a b 0 grid_near_layers 0)
  have one (x y : Space) :
      IntegralLe (fun r => ((layers a b 0 grid_near_layers).pow 2).eval 2 (r + x - y))
        (grid_layers a b 0 grid_near_layers 0) := by
    simp only [← sub_sub_eq_add_sub]; /-> ⊢ IntegralLe (fun r => … 2 (r - (y - x))) … -/ exact (Taper.integralLe two_pos _).comp_sub _
  refine .of_le ?_ fun r => (Set.indicator_le_self' (fun _ _ => sq_nonneg _) r).trans <|
    H.sq_le_sum (near := grid_near_layers) (inShell_centred ha (H.charges.length a ha).1.le n r)
      (inShell_smul H.charges (le.trans_lt ha) m)
  exact ((((one ..).add (one ..)).add (one ..)).add (one ..)).mono (by linarith)

/-- **The norm beyond a distance.** -/
theorem farLe (X : ℝ) : FarLe a b X (grid_far_square a b X) := by
  have hb := le.trans_lt ha
  --> hb : b < shell_count
  obtain ⟨⟨pos, long⟩, pos', long'⟩ := And.intro (H.charges.length a ha) (H.charges.length b hb)
  --> pos : 0 < shell_length a;  long : shell_length a ≤ move_longest;  pos' : 0 < shell_length b
  --> long' : shell_length b ≤ move_longest
  unfold grid_far_square
  --> ⊢ FarLe a b X (if X ≤ 0 then grid_whole_square a b else min (grid_whole_square a b) (grid_layers a b ((shell_length a + shell_length b) / 2) 0 (grid_floor (X / 2))))
  split; /-> h✝ : X ≤ 0  ⊢ FarLe a b X (grid_whole_square a b) -/ · exact H.farLe_whole ha le
  --> h✝ : ¬X ≤ 0  ⊢ FarLe a b X (min (grid_whole_square a b) …)
  have start : grid_floor (X / 2) * 2 ≤ X := by grind [(grid_floor_mem (X / 2)).1]
  refine min_rec' _ (H.farLe_whole ha le) fun n m =>
    (((layers a b _ 0).pow 2).integralLe_outside two_pos _).of_le fun r =>
      (Set.indicator_le_indicator_of_subset (fun _ => start.trans)
        (fun _ => sq_nonneg _) r).trans ?_
  --> n m : Dir;  r : Space
  --> ⊢ Set.indicator (fun x => Real.le✝ (↑(grid_floor (X / 2)) * 2) ‖x‖) (fun x => ‖shellRemainder a b (↑n, ↑m) x‖ ^ 2) r ≤ {z | ↑(grid_floor (X / 2)) * 2 ≤ ‖z‖}.indicator (((layers a b … 0).pow 2).eval 2) r
  exact Set.indicator_le_indicator
    (H.sq_le_layers (inShell_centred ha pos.le n r) (inShell_smul H.charges hb m)
      ⟨by linarith, by linarith⟩ (apart_middles pos pos' n m (by simp)).le nofun)

end HasTails

end Jellium.Sharp.Grid

end

end Jellium.Upper.Sharp.Quadrature.Tail

section Jellium.Upper.Sharp.Quadrature.Leak

/-!
# What the window of a job leaves out

A job at the middles integrates the soft energy times the remainder, times a window. The *leak* is
the rest: one minus that window, and everything beyond the end of the grid. We bound it up to a
*horizon*, and cut these distances into *zones* at some *marks*.

We know the energy on each sphere, but the remainder only by its norms beyond a few distances. So we
bound their product by a sum of squares, in which the remainder's weight rises at those distances.

## Main statement

* `HasGrid.integral_softMean_le`.
-/

open MeasureTheory Finset Real Numerics Jellium.Math Jellium.Kick Jellium.Growth Jellium.Dipoles
open scoped Shortcuts ComplexConjugate

noncomputable section

namespace Jellium.Sharp.Grid

/-- The assertions of `Total.py`, and all that comes before them. -/
structure HasGrid : Prop extends HasTails where
  volume : ∀ a < shell_count, 0 < shell_length a ∧ 0 < shell_volume a
  /-- The marks start at 0, and are in order. The remainder's weight is positive, and never
  falls. -/
  zones : ∀ p < grid_pairs, grid_mark (2 * p) 0 = 0 ∧ 0 < grid_rise (2 * p) 0 ∧
    ∀ z < grid_zones (2 * p), 0 ≤ grid_mark (2 * p) z ∧
      grid_mark (2 * p) z ≤ grid_mark (2 * p) (z + 1) ∧ 0 ≤ grid_rise (2 * p) z
  /-- Both jobs of a pair lie within its horizon. -/
  horizon : ∀ p < grid_pairs, grid_end (2 * p) ≤ grid_horizon (2 * p) ∧
    grid_ball (grid_ladder (2 * p + 1)) + shell_length (grid_shell (2 * p) 0) / 2 +
      shell_length (grid_shell (2 * p) 1) / 2 < grid_horizon (2 * p)
  even : grid_jobs = 2 * grid_pairs
  order : ∀ p < grid_pairs, grid_shell (2 * p) 1 ≤ grid_shell (2 * p) 0

/-- The mean square of the remainder at the distance `r`. -/
def remainderSq (a b : ℕ) (r : ℝ) : ℝ := ∫ p, ‖shellRemainder a b (p.1, p.2) (r • Dir.up)‖ ^ 2 ∂𝕊²

variable {a b p : ℕ} {r X M : ℝ}

/-- By isotropy, the integral of the remainder's mean square is the mean of its squared norms. -/
theorem FarLe.integral_le (h : FarLe a b X M) (hX : 0 ≤ X) :
    IntegrableOn (fun r => 4 * π * r ^ 2 * remainderSq a b r) (.Ioi X) ∧
    ∫ r in .Ioi X, 4 * π * r ^ 2 * remainderSq a b r ≤ M := by
  have R := (isCorrelation_remainder isPhase_dataPhase).shells (shell_length a) (shell_length b)
  --> R : IsFamily (onShells (remainder dataPhase) (shell_length a) (shell_length b))
  have family : IsFamily fun p r => (‖shellRemainder a b p r‖ ^ 2 : ℝ) := by
    simpa [Complex.conj_mul'] using
      isFamily_mul (φ := (conj <| shellRemainder a b · ·)) R R.isBdd.conjugate
  have meas : Measurable ((Set.Ioi X).indicator fun _ => (1 : ℝ)) :=
    .indicator (by fun_prop) measurableSet_Ioi
  --> meas : Measurable ((Set.Ioi X).indicator fun x => 1)
  have key := IsIsotropic.integral_eq (fun U n m r => by
      --> U : Space ≃ₗᵢ[ℝ] Space;  n m r : Space
      --> ⊢ ↑(‖shellRemainder a b (U n, U m) (U r)‖ ^ 2) = ↑(‖shellRemainder a b (n, m) r‖ ^ 2)
      simp only [shellRemainder, (isSymmetric_remainder isPhase_dataPhase).isotropic _ _ U])
    family meas (fun h _ => h.bdd_mul (c := 1) (Measurable.aestronglyMeasurable (by fun_prop))
      (.of_forall fun _ => by grw [Complex.norm_real, norm_indicator_le_norm_self, norm_one]))
    (F := (Set.Ioi X).indicator (remainderSq a b)) fun r => by
      --> r : ℝ
      --> ⊢ (Set.Ioi X).indicator (fun x => 1) r * (∫ (n : Dir), ∫ (n' : Dir), ↑(‖shellRemainder a b (↑n, ↑n') (r • ↑Dir.up)‖ ^ 2) ∂𝕊 ∂𝕊).re = (Set.Ioi X).indicator (remainderSq a b) r
      rw [← integral_prod _
          (integrable_of_isBdd (family.isBdd.comp fun p : Dir × Dir => ((p.1, p.2), r • Dir.up))),
        integral_complex_ofReal]
      --> ⊢ … * (↑(∫ (x : Dir × Dir), ‖shellRemainder a b ((↑x.1, ↑x.2), r • ↑Dir.up).1 ((↑x.1, ↑x.2), r • ↑Dir.up).2‖ ^ 2 ∂𝕊.prod 𝕊)).re = …
      simp [Set.indicator, remainderSq]
  --> key : HasLengths ((Set.Ioi X).indicator (remainderSq a b)) ∧ (∫ (p : Dir × Dir), ∫ (r : Space), ↑((Set.Ioi X).indicator (fun x => 1) ‖r‖) * ↑(‖shellRemainder a b (↑p.1, ↑p.2) r‖ ^ 2) ∂𝕊.prod 𝕊).re = overLengths ((Set.Ioi X).indicator (remainderSq a b))
  simp only [HasLengths, overLengths, ← Set.indicator_mul_right _ (4 * π * · ^ 2),
    setIntegral_indicator, measurableSet_Ioi, Set.Ioi_inter_Ioi, max_eq_right hX] at key
  --> key : IntegrableOn (fun d => (Set.Ioi X).indicator (fun j => 4 * π * j ^ 2 * remainderSq a b j) d) (Set.Ioi 0) volume ∧ … = ∫ (j : ℝ) in Set.Ioi X, 4 * π * j ^ 2 * remainderSq a b j
  rw [integrableOn_indicator_iff nullMeasurableSet_Ioi, Set.Ioi_inter_Ioi, max_eq_left hX] at key
  --> key : IntegrableOn … (Set.Ioi X) volume ∧ …
  refine ⟨key.1, key.2.ge.trans ((Complex.re_le_norm _).trans (norm_mean_le fun p => ?_))⟩
  --> p : Dir × Dir
  --> ⊢ ‖∫ (r : Space), ↑((Set.Ioi X).indicator (fun x => 1) ‖r‖) * ↑(‖shellRemainder a b (↑p.1, ↑p.2) r‖ ^ 2)‖ ≤ M
  obtain ⟨G, hG, above, total⟩ := h p.1 p.2
  --> G : Space → ℝ;  hG : Integrable G volume
  --> above : ∀ (t : Space), {r | X ≤ ‖r‖}.indicator (fun x => ‖shellRemainder a b (↑p.1, ↑p.2) x‖ ^ 2) t ≤ G t
  --> total : ∫ (t : Space), G t ≤ M
  refine (norm_integral_le_of_norm_le hG (.of_forall fun r => le_trans ?_ (above r))).trans total
  --> r : Space  ⊢ ‖…‖ ≤ {r | X ≤ ‖r‖}.indicator (fun x => ‖shellRemainder a b (↑p.1, ↑p.2) x‖ ^ 2) r
  by_cases far : X < ‖r‖
  --> far : X < ‖r‖
  · simp [far, far.le]
  --> far : ¬X < ‖r‖
  · simp [far, Set.indicator_nonneg]

/-- Summation by parts: each rise `β` of the weight of `u` pays for all of `u` beyond it. -/
theorem integral_le_zones {f u : ℝ → ℝ} {x β c U : ℕ → ℝ} (n : ℕ)
    (hf : ∀ a b, IntervalIntegrable f volume a b)
    (h : ∀ z < n,
      x z ≤ x (z + 1) ∧ IntegrableOn u (.Ioi (x z)) ∧ β z * ∫ r in .Ioi (x z), u r ≤ U z ∧
      ∀ r ∈ Set.Icc (x z) (x (z + 1)),
        f r ≤ c z * (4 * π * r ^ 2) + (∑ i ∈ range (z + 1), β i) * u r) :
    (∫ r in x 0..x n, f r) + (∑ i ∈ range n, β i) * ∫ r in .Ioi (x n), u r ≤
      ∑ z ∈ range n, (c z * (4 * π / 3 * (x (z + 1) ^ 3 - x z ^ 3)) + U z) := by
  induction n with
  --> h : ∀ z < 0, x z ≤ x (z + 1) ∧ IntegrableOn u (Set.Ioi (x z)) volume ∧ β z * ∫ (r : ℝ) in Set.Ioi (x z), u r ≤ U z ∧ ∀ r ∈ Set.Icc (x z) (x (z + 1)), f r ≤ c z * (4 * π * r ^ 2) + (∑ i ∈ range (z + 1), β i) * u r
  --> ⊢ (∫ (r : ℝ) in x 0..x 0, f r) + (∑ i ∈ range 0, β i) * ∫ (r : ℝ) in Set.Ioi (x 0), u r ≤ ∑ z ∈ range 0, …
  | zero => simp
  | succ n ih =>
    --> ih : (∀ z < n, x z ≤ x (z + 1) ∧ IntegrableOn u (Set.Ioi (x z)) volume ∧ β z * ∫ (r : ℝ) in Set.Ioi (x z), u r ≤ U z ∧ ∀ r ∈ Set.Icc (x z) (x (z + 1)), f r ≤ c z * (4 * π * r ^ 2) + (∑ i ∈ range (z + 1), β i) * u r) → (∫ (r : ℝ) in x 0..x n, f r) + (∑ i ∈ range n, β i) * ∫ (r : ℝ) in Set.Ioi (x n), u r ≤ ∑ z ∈ range n, (c z * (4 * π / 3 * (x (z + 1) ^ 3 - x z ^ 3)) + U z)
    --> h : ∀ z < n + 1, …
    --> ⊢ (∫ (r : ℝ) in x 0..x (n + 1), f r) + (∑ i ∈ range (n + 1), β i) * ∫ (r : ℝ) in Set.Ioi (x (n + 1)), u r ≤ ∑ z ∈ range (n + 1), …
    obtain ⟨le, hu, tail, bound⟩ := h n n.lt_succ_self
    --> le : x n ≤ x (n + 1);  hu : IntegrableOn u (Set.Ioi (x n)) volume
    --> tail : β n * ∫ (r : ℝ) in Set.Ioi (x n), u r ≤ U n
    --> bound : ∀ r ∈ Set.Icc (x n) (x (n + 1)), f r ≤ c n * (4 * π * r ^ 2) + (∑ i ∈ range (n + 1), β i) * u r
    have i := (intervalIntegrable_iff_integrableOn_Ioc_of_le le).2
      (hu.mono_set Set.Ioc_subset_Ioi_self)
    --> i : IntervalIntegrable u volume (x n) (x (n + 1))
    have i' : IntervalIntegrable (fun r => c n * (4 * π * r ^ 2)) volume (x n) (x (n + 1)) :=
      Continuous.intervalIntegrable (by fun_prop) _ _
    grw [← intervalIntegral.integral_add_adjacent_intervals (hf _ (x n)) (hf _ _),
      intervalIntegral.integral_mono_on le (hf _ _) (i'.add (i.const_mul _)) bound,
      intervalIntegral.integral_add i' (i.const_mul _)]
    --> ⊢ (∫ (x : ℝ) in x 0..x n, f x) + ((∫ (x : ℝ) in x n..x (n + 1), c n * (4 * π * x ^ 2)) + ∫ (x : ℝ) in x n..x (n + 1), (∑ i ∈ range (n + 1), β i) * u x) + … ≤ …
    simp only [intervalIntegral.integral_const_mul, integral_pow, sum_range_succ,
      ← intervalIntegral.integral_Ioi_sub_Ioi hu le]
    --> ⊢ (∫ (x : ℝ) in x 0..x n, f x) + (c n * (4 * π * ((x (n + 1) ^ (2 + 1) - x n ^ (2 + 1)) / (↑2 + 1))) + (∑ i ∈ range n, β i + β n) * (∫ (x : ℝ) in Set.Ioi (x n), u x ∂volume - ∫ (x : ℝ) in Set.Ioi (x (n + 1)), u x ∂volume)) + (∑ i ∈ range n, β i + β n) * ∫ (x : ℝ) in Set.Ioi (x (n + 1)), u x ≤ ∑ z ∈ range n, … + (c n * (4 * π / 3 * (x (n + 1) ^ 3 - x n ^ 3)) + U n)
    linear_combination tail + ih fun z hz => h z (by omega)

namespace HasGrid

variable (H : HasGrid) (hp : p < grid_pairs)
include H hp

theorem leak_mem (r : ℝ) : grid_leak (2 * p) r ∈ Set.Icc 0 1 := by
  grind [grid_leak, H.window_mem hp r]

/-- The window decreases, so the leak grows. -/
theorem leak_le (pos : 0 ≤ r) (h : r ≤ X) : grid_leak (2 * p) r ≤ grid_leak (2 * p) X := by
  have := (H.width_pos hp).2
  --> this : 0 ≤ grid_depth (2 * p)
  simp only [grid_leak, sub_le_sub_iff_left, grid_window, grid_cosh_eq, neg_mul]
  --> ⊢ (if X ≤ grid_end (2 * p) then rexp (-(4 * grid_depth (2 * p) * rexp (-grid_end (2 * p) / grid_width (2 * p)) * cosh (X / grid_width (2 * p)))) else 0) ≤ if r ≤ grid_end (2 * p) then rexp (-(4 * grid_depth (2 * p) * rexp (-grid_end (2 * p) / grid_width (2 * p)) * cosh (r / grid_width (2 * p)))) else 0
  split_ifs <;> [skip; linarith; positivity; rfl]
  --> h✝¹ : X ≤ grid_end (2 * p);  h✝ : r ≤ grid_end (2 * p)
  --> ⊢ rexp (-(4 * grid_depth (2 * p) * rexp (-grid_end (2 * p) / grid_width (2 * p)) * cosh (X / grid_width (2 * p)))) ≤ rexp (-(4 * grid_depth (2 * p) * rexp (-grid_end (2 * p) / grid_width (2 * p)) * cosh (r / grid_width (2 * p))))
  gcongr exp (-(_ * ?_))
  --> ⊢ cosh (r / grid_width (2 * p)) ≤ cosh (X / grid_width (2 * p))
  grw [cosh_le_cosh, abs_div, abs_div, abs_le_abs_of_nonneg pos h]

/-- The inequality of Cauchy and Schwarz on one sphere, with any balance `β`. -/
theorem leak_mul_le {z : ℕ} {β : ℝ}
    (hr : r ∈ Set.Icc (grid_mark (2 * p) z) (grid_mark (2 * p) (z + 1)))
    (pos : 0 ≤ r) (hβ : 0 < β) :
    letI a := grid_shell (2 * p) 0; letI b := grid_shell (2 * p) 1
    grid_leak (2 * p) r * softMean (remainder dataPhase) a b r ≤
      (grid_leak (2 * p) (grid_mark (2 * p) (z + 1)) * grid_zone_energy (2 * p) z) ^ 2 / (4 * β) +
        β * remainderSq a b r := by
  have energy := H.normLe_softEnergy hr rfl rfl (H.shell_lt hp 0) (H.shell_lt hp 1) pos
  --> energy : NormLe (𝕊.prod 𝕊) (fun p_1 => Brake.shellSoft shell_core (grid_shell (2 * p) 0) (grid_shell (2 * p) 1) (↑p_1.1) (↑p_1.2) (r • ↑Dir.up)) (grid_zone_energy (2 * p) z)
  have rest (a b) :
      NormLe 𝕊² (fun p => shellRemainder a b (p.1, p.2) (r • Dir.up)) √(remainderSq a b r) :=
    have ⟨meas, _, le⟩ := ((isCorrelation_remainder isPhase_dataPhase).shells (shell_length a)
      (shell_length b)).isBdd.comp
      fun p : Dir × Dir => ((p.1, p.2), r • Dir.up)
    ⟨.of_bound meas.aestronglyMeasurable _ (.of_forall le), le_rfl⟩
  have split (x y : ℝ) (hy : 0 ≤ y) : x * √y ≤ x ^ 2 / (4 * β) + β * y := by
    field_simp; /-> ⊢ x * √y * 4 * β ≤ x ^ 2 + 4 * β ^ 2 * y -/ linear_combination sq_nonneg (x - 2 * β * √y) + 4 * β ^ 2 * sq_sqrt hy
  grw [← split _ _ (by unfold remainderSq; positivity), mul_assoc]
  --> ⊢ … ≤ … * (grid_zone_energy (2 * p) z * √(remainderSq (grid_shell (2 * p) 0) (grid_shell (2 * p) 1) r))
  exact (le_norm_self _).trans
    (norm_mul_le_of_le ((norm_of_nonneg (H.leak_mem hp r).1).trans_le (H.leak_le hp pos hr.2))
      ((Complex.abs_re_le_norm _).trans (energy.norm_integral_le (rest ..))))

/-- **The soft part up to the last zone**, against what the job integrates. -/
theorem integral_softMean_le :
    ∫ r in 0..grid_horizon (2 * p), 4 * π * r ^ 2 *
        softMean (remainder dataPhase) (grid_shell (2 * p) 0) (grid_shell (2 * p) 1) r ≤
      (∫ r in 0..grid_end (2 * p), onSphere (remainder dataPhase) (2 * p) r) +
        ∑ z ∈ range (grid_zones (2 * p)), grid_zone_error (2 * p) z := by
  let a := grid_shell (2 * p) 0
  let b := grid_shell (2 * p) 1
  let f (r) := 4 * π * r ^ 2 * softMean (remainder dataPhase) a b r
  obtain ⟨start, first, zones⟩ := H.zones p hp
  --> start : grid_mark (2 * p) 0 = 0;  first : 0 < grid_rise (2 * p) 0
  --> zones : ∀ z < grid_zones (2 * p), 0 ≤ grid_mark (2 * p) z ∧ grid_mark (2 * p) z ≤ grid_mark (2 * p) (z + 1) ∧ 0 ≤ grid_rise (2 * p) z
  obtain ⟨meas, C, le⟩ := isBdd_mean (μ := 𝕊²)
    (H.isBdd_softTerm (a := a) (b := b) (isCorrelation_remainder isPhase_dataPhase))
  --> meas : Measurable fun z => ∫ (x : Dir × Dir), softTerm (remainder dataPhase) a b (z, x).1 ↑(z, x).2.1 ↑(z, x).2.2 ∂𝕊.prod 𝕊
  --> C : ℝ
  --> le : ∀ (x : ℝ), ‖∫ (x_1 : Dir × Dir), softTerm (remainder dataPhase) a b (x, x_1).1 ↑(x, x_1).2.1 ↑(x, x_1).2.2 ∂𝕊.prod 𝕊‖ ≤ C
  have whole (x y) : IntegrableOn f (.Ioc x y) := Integrable.mul_bdd hasMean
    meas.re.aestronglyMeasurable (.of_forall fun r => (Complex.abs_re_le_norm _).trans (le r))
  have leak (x y) : IntegrableOn (fun r => grid_leak (2 * p) r * f r) (.Ioc x y) :=
    (whole x y).bdd_mul (c := 1)
      (Measurable.const_sub (.ite measurableSet_Iic
        (by unfold grid_window grid_cosh; fun_prop) measurable_const) _).aestronglyMeasurable
      (.of_forall fun r => (norm_of_nonneg (H.leak_mem hp r).1).trans_le (H.leak_mem hp r).2)
  -- The difference is the leak, which we sum zone by zone.
  have split : ∫ r in 0..grid_end (2 * p), onSphere (remainder dataPhase) (2 * p) r =
      ∫ r in 0..grid_horizon (2 * p), f r - grid_leak (2 * p) r * f r := by
    rw [← intervalIntegral.integral_indicator ⟨end_nonneg _, (H.horizon p hp).1⟩]
    --> ⊢ ∫ (x : ℝ) in 0..grid_horizon (2 * p), {x | x ≤ grid_end (2 * p)}.indicator (onSphere (remainder dataPhase) (2 * p)) x = …
    congr with r
    --> r : ℝ  ⊢ … … r = f r - grid_leak (2 * p) r * f r
    simp only [Set.indicator, Set.mem_ofPred_eq, grid_leak, onSphere, f, a, b]
    --> ⊢ (if r ≤ grid_end (2 * p) then 4 * π * r ^ 2 * grid_window (2 * p) r * softMean (remainder dataPhase) (grid_shell (2 * p) 0) (grid_shell (2 * p) 1) r else 0) = 4 * π * r ^ 2 * softMean (remainder dataPhase) (grid_shell (2 * p) 0) (grid_shell (2 * p) 1) r - (1 - if r ≤ grid_end (2 * p) then grid_window (2 * p) r else 0) * (4 * π * r ^ 2 * softMean (remainder dataPhase) (grid_shell (2 * p) 0) (grid_shell (2 * p) 1) r)
    split <;> ring
  rw [split, intervalIntegral.integral_sub ⟨whole .., whole ..⟩ ⟨leak .., leak ..⟩,
    ← sub_le_iff_le_add', sub_sub_cancel, ← start]
  --> ⊢ ∫ (x : ℝ) in grid_mark (2 * p) 0..grid_horizon (2 * p), grid_leak (2 * p) x * f x ≤ …
  have rises {n} (h : n ≤ grid_zones (2 * p)) (z) (hz : z ∈ range n) := (zones z (by grind)).2.2
  --> rises : ∀ {n : ℕ}, n ≤ grid_zones (2 * p) → ∀ z ∈ range n, 0 ≤ grid_rise (2 * p) z
  refine le_of_add_le_of_nonneg_left
    (integral_le_zones (u := fun r => 4 * π * r ^ 2 * remainderSq a b r) _
      (fun _ _ => ⟨leak .., leak ..⟩) fun z hz => ?_)
    (mul_nonneg (sum_nonneg (rises le_rfl)) (by unfold remainderSq; /-> ⊢ 0 ≤ ∫ (r : ℝ) in Set.Ioi (grid_mark (2 * p) (grid_zones (2 * p))), 4 * π * r ^ 2 * ∫ (p : Dir × Dir), ‖shellRemainder a b (↑p.1, ↑p.2) (r • ↑Dir.up)‖ ^ 2 ∂𝕊.prod 𝕊 -/ positivity))
  --> z : ℕ;  hz : z < grid_zones (2 * p)  ⊢ (long)
  obtain ⟨pos, order, rise⟩ := zones z hz
  --> pos : 0 ≤ grid_mark (2 * p) z;  order : grid_mark (2 * p) z ≤ grid_mark (2 * p) (z + 1)
  --> rise : 0 ≤ grid_rise (2 * p) z  ⊢ (long)
  obtain ⟨converges, tail⟩ := (H.farLe (H.shell_lt hp 0) (H.order p hp) _).integral_le pos
  --> converges : IntegrableOn (fun r => 4 * π * r ^ 2 * remainderSq (grid_shell (2 * p) 0) (grid_shell (2 * p) 1) r) (Set.Ioi (grid_mark (2 * p) z)) MeasureTheory.volume
  --> tail : ∫ (r : ℝ) in Set.Ioi (grid_mark (2 * p) z), 4 * π * r ^ 2 * remainderSq (grid_shell (2 * p) 0) (grid_shell (2 * p) 1) r ≤ grid_far_square (grid_shell (2 * p) 0) (grid_shell (2 * p) 1) (grid_mark (2 * p) z)
  --> ⊢ (long)
  refine ⟨order, converges, by grw [tail]; split <;> simp [*], fun r hr => ?_⟩
  --> r : ℝ;  hr : r ∈ Set.Icc (grid_mark (2 * p) z) (grid_mark (2 * p) (z + 1))
  --> ⊢ grid_leak (2 * p) r * f r ≤ (grid_leak (2 * p) (grid_mark (2 * p) (z + 1)) * grid_zone_energy (2 * p) z) ^ 2 / (4 * ∑ z ∈ range (z + 1), grid_rise (2 * p) z) * (4 * π * r ^ 2) + (∑ i ∈ range (z + 1), grid_rise (2 * p) i) * (4 * π * r ^ 2 * remainderSq a b r)
  linear_combination 4 * π * r ^ 2 *
    H.leak_mul_le hp hr (pos.trans hr.1) (sum_pos' (rises (n := z + 1) hz) ⟨0, by simp, first⟩)

end HasGrid

end Jellium.Sharp.Grid

end

end Jellium.Upper.Sharp.Quadrature.Leak

section Jellium.Upper.Sharp.Quadrature.Main

/-!
# The energy of the remainder is at most the sum over the grid, and an error

For each pair of shells, we first cut off the largest distances. Ewald's identity splits what is
left into a soft part, which we sum about the middles, and a hard core, which we sum about the ends.
The energy of the brake is smooth, so it joins the soft part.

For one pair of shells, `HasGrid.bothOrders_le` chains these steps.

* Beyond a horizon, we multiply two norms (`Reach.lean` and `Tail.lean`).
* The soft part gets its window (`Leak.lean`), its rule for the distance (`Distance.lean`), and
  those for the angles (`Angles.lean`).
* The hard core is cut off at a ball (`Core.lean`), and then gets its rules (`Ball.lean`).

## Main statement

* `HasGrid.formShells_le`.
-/

open MeasureTheory Finset Real Numerics Jellium.Math Jellium.Kick Jellium.Growth Jellium.Dipoles
open scoped Shortcuts ComplexConjugate

noncomputable section

namespace Jellium.Sharp.Grid

/-- The correlation `Γ`, as long as the middles are closer than `X`. -/
def cut (X : ℝ) (Γ : Dipole → Dipole → ℂ) (A B : Dipole) : ℂ :=
  if dist (midpoint ℝ A.1 A.2) (midpoint ℝ B.1 B.2) < X then Γ A B else 0

variable {Γ : Dipole → Dipole → ℂ} {a b p : ℕ} {X : ℝ}

theorem onShells_cut (d d' : ℝ) (p : Space × Space) (r : Space) :
    onShells (cut X Γ) d d' p r = if ‖r‖ < X then onShells Γ d d' p r else 0 := by
  simp [onShells, cut, centred, ← sub_eq_add_neg]

theorem endPart_cut (n v : Space) :
    endPart (cut X Γ) a b n v =
      if ‖v - (shell_length a / 2) • Dir.up + (shell_length b / 2) • n‖ < X then endPart Γ a b n v
      else 0 := by
  have e (a) (v n : Space) :
      midpoint ℝ (dipoleFrom a v n).1 (dipoleFrom a v n).2 = v - (shell_length a / 2) • n := by
    rw [midpoint_eq_smul_add, invOf_eq_inv, dipoleFrom]; /-> ⊢ 2⁻¹ • ((v, v - shell_length a • n).1 + (v, v - shell_length a • n).2) = v - (shell_length a / 2) • n -/ module
  split <;> simp [endPart, touch, cut, midpoint_comm (Prod.snd _), dist_eq_norm, *]

theorem isSymmetric_cut (h : IsSymmetric Γ) : IsSymmetric (cut X Γ) where
  comm A B := by rw [cut, cut, dist_comm, h.comm]
  motion g A B := by
    --> ⊢ cut X Γ (g A.1, g A.2) (g B.1, g B.2) = cut X Γ A B
    have e (x y) : midpoint ℝ (g x) (g y) = g (midpoint ℝ x y) :=
      (g.toAffineEquiv.map_midpoint x y).symm
    simp only [cut, h.motion, e, g.dist_map]
  swap A B := by simp [cut, h.swap, midpoint_comm (Prod.snd _), apply_ite conj]

/-- A symmetric correlation is still a correlation after the cut. -/
theorem isCorrelation_cut (hΓ : IsCorrelation Γ) (hs : IsSymmetric Γ) (X : ℝ) :
    IsCorrelation (cut X Γ) := by
  obtain ⟨⟨_, C, bound⟩, -, D, short⟩ := hΓ
  --> measurable✝ : Measurable fun p => Γ p.1 p.2;  C : ℝ;  bound : ∀ (x : Dipole × Dipole), ‖Γ x.1 x.2‖ ≤ C
  --> D : ℝ;  short : ∀ (B : Dipole), ShortRange D fun x => Γ x B
  refine (IsShort.mono (b := (‖Γ · ·‖))
    ⟨max C D, fun A B => ⟨le_max_of_le_left (bound (A, B)), _,
      (short B A).1.norm, fun _ => le_rfl, le_max_of_le_right (short B A).2⟩⟩
    fun A B => by unfold cut; split <;> simp).isCorrelation
    (isSymmetric_cut hs) (.ite (measurableSet_lt ?_ measurable_const) ‹_› measurable_const)
  --> ⊢ Measurable fun a => dist (midpoint ℝ a.1.1 a.1.2) (midpoint ℝ a.2.1 a.2.2)
  simp only [midpoint_eq_smul_add]
  --> ⊢ Measurable fun a => dist (⅟2 • (a.1.1 + a.1.2)) (⅟2 • (a.2.1 + a.2.2))
  fun_prop

/-- The soft part, after the cut. -/
theorem HasFans.overLengths_soft (H : HasFans) (hΓ : IsCorrelation Γ) (hX : 0 ≤ X) :
    overLengths (fun r => (∫ n, ∫ m, middleTerm (Brake.shellSoft shell_core a b) (cut X Γ)
        (shell_length a) (shell_length b) r n m ∂𝕊 ∂𝕊) / 2) =
      ∫ r in 0..X, 4 * π * r ^ 2 * softMean Γ a b r := by
  rw [intervalIntegral.integral_of_le hX, integral_Ioc_eq_integral_Ioo, ← Set.Ioi_inter_Iio,
    ← setIntegral_indicator measurableSet_Iio]
  --> ⊢ … = ∫ (x : ℝ) in Set.Ioi 0, (Set.Iio X).indicator (fun t => 4 * π * t ^ 2 * softMean Γ a b t) x ∂volume
  refine setIntegral_congr_fun measurableSet_Ioi fun r (hr : 0 < r) => ?_
  --> r : ℝ;  hr : 0 < r  ⊢ 4 * π * r ^ 2 * (fun r => …) r = (Set.Iio X).indicator … r
  let T (n m : Dir) := softTerm Γ a b r n m
  have bdd : IsBdd fun p : Dir × Dir => T p.1 p.2 := (H.isBdd_softTerm hΓ).comp (r, ·)
  have e : ∫ n, ∫ m, (T n m + T n (-m)).re ∂𝕊 ∂𝕊 = (∫ p, T p.1 p.2 ∂𝕊²).re * 2 := by
    rw [← re_mean_dirs (bdd.add (bdd.comp fun p => (p.1, -p.2))),
      integral_prod _ (integrable_of_isBdd bdd)]
    --> ⊢ (∫ (n : Dir), ∫ (n' : Dir), T n n' + T n (-n') ∂𝕊 ∂𝕊).re = (∫ (x : Dir), ∫ (y : Dir), T (x, y).1 (x, y).2 ∂𝕊 ∂𝕊).re * 2
    simp [fun n => integral_add (integrable_of_isBdd (μ := 𝕊) (bdd.comp (n, ·)))
        (integrable_of_isBdd (bdd.comp (n, -·))),
      mean_dir_neg, ← mul_two, integral_mul_const]
  simp only [middleTerm, onShells_cut, Dir.norm_smul, abs_of_pos hr, Set.indicator, Set.mem_Iio]
  --> ⊢ 4 * π * r ^ 2 * ((∫ (n : Dir), ∫ (m : Dir), ((Brake.shellSoft shell_core a b (↑n) (↑m) (r • ↑Dir.up) * if r < X then onShells Γ (shell_length a) (shell_length b) (↑n, ↑m) (r • ↑Dir.up) else 0) + Brake.shellSoft shell_core a b (↑n) (-↑m) (r • ↑Dir.up) * if r < X then onShells Γ (shell_length a) (shell_length b) (↑n, -↑m) (r • ↑Dir.up) else 0).re ∂𝕊 ∂𝕊) / 2) = if r < X then 4 * π * r ^ 2 * softMean Γ a b r else 0
  split
  --> h✝ : r < X
  --> ⊢ 4 * π * r ^ 2 * ((∫ (n : Dir), ∫ (m : Dir), (… * … + … * …).re ∂𝕊 ∂𝕊) / 2) = 4 * π * r ^ 2 * softMean Γ a b r
  exacts [congrArg _ (div_eq_of_eq_mul two_ne_zero e), by simp]

/-- The hard core, after a cut beyond the ball. -/
theorem HasBalls.overLengths_hard (H : HasBalls) (hp : p < grid_pairs)
    (C : Continuation Γ) (hΓ : IsCorrelation Γ) (hs : IsSymmetric Γ)
    (ea : grid_shell (2 * p) 0 = a) (eb : grid_shell (2 * p) 1 = b)
    (hX : grid_ball (grid_ladder (2 * p + 1)) + shell_length a / 2 + shell_length b / 2 < X) :
    overLengths (fun s => 2 * hardCore shell_core s *
        ∫ n, ∫ m, endTerm dataMove (cut X Γ) (shell_length a) (shell_length b) s n m ∂𝕊 ∂𝕊) ≤
      (∫ s in 0..grid_ball (grid_ladder (2 * p + 1)), coreWeight s • onEnds Γ a b s).re +
        grid_core_error (2 * p) := by
  obtain ⟨ha, hb⟩ := And.intro (ea ▸ H.shell_lt hp 0) (eb ▸ H.shell_lt hp 1)
  --> ha : a < shell_count;  hb : b < shell_count
  have near := isCorrelation_cut hΓ hs X
  --> near : IsCorrelation (cut X Γ)
  have arm (n : Dir) {s : ℝ} (h : 0 < s) := (n.norm_smul s).trans (abs_of_pos h)
  -- Beyond the ball, a crude bound on the integrand will do.
  --> arm : ∀ (n : Dir) {s : ℝ}, 0 < s → ‖s • ↑n‖ = s
  have size {B} (hB : InShell b B) (v) : _ ≤ grid_size_beyond 0 a b 0 :=
    C.norm_real_le H.toCaseChecks (inShell_dipoleFrom H.charges ha v .up) hB (by simp [apart_iff])
  --> size : ∀ {B : Dipole}, InShell b B → ∀ (v : Space), ‖Γ (dipoleFrom a v ↑Dir.up) B‖ ≤ grid_size_beyond 0 a b 0
  have peak (n : Dir) (v) : ‖endPart Γ a b n v‖ ≤ _ :=
    norm_touch_le H.charges ha hb (size (inShell_dipoleFrom H.charges hb 0 n) v)
      (size (inShell_dipoleFrom H.charges hb 0 n).swap v)
  --> peak : ∀ (n : Dir) (v : Space), ‖endPart Γ a b (↑n) v‖ ≤ grid_tip a * (grid_tip b * (grid_size_beyond 0 a b 0 + grid_size_beyond 0 a b 0))
  have converges := (dataMove.coupling_hardCore (shell_length a) (shell_length b) H.core_pos near
    (isSymmetric_cut hs)).1
  --> converges : HasLengths fun s => 2 * hardCore shell_core s * ∫ (n' : Dir), ∫ (m : Dir), endTerm dataMove (cut X Γ) (shell_length a) (shell_length b) s ↑n' ↑m ∂𝕊 ∂𝕊
  simp only [endTerm_eq near,
    ← fun s : ℝ => re_mean_dirs (F := fun n m => endPart _ a b n (s • m))
      ((isBdd_endPart near).comp fun _ => (_, _))] at converges ⊢
  --> converges : HasLengths fun s => 2 * hardCore shell_core s * (∫ (n : Dir), ∫ (n' : Dir), endPart (cut X Γ) a b (↑n) (s • ↑n') ∂𝕊 ∂𝕊).re
  --> ⊢ (overLengths fun s => 2 * hardCore shell_core s * (∫ (n : Dir), ∫ (n' : Dir), endPart (cut X Γ) a b (↑n) (s • ↑n') ∂𝕊 ∂𝕊).re) ≤ …
  refine (overLengths_core_le H.core_pos (H.balls _ (H.ladders p hp).2.1).1 converges
    (f := onEnds Γ a b) (continuous_mean
      (continuous_mean ((H.continuous_endPart C ha hb).comp₂ (by fun_prop) (by fun_prop))))
    (fun s => norm_mean_le fun n => norm_mean_le fun m =>
      (peak n (s • m)).trans' (by rw [endPart_cut]; split <;> simp)) fun s hs => ?_).trans_eq
    (by simp only [grid_core_error, ea, eb]; /-> ⊢ … + 4 * π * shell_core ^ 2 * rexp (-(grid_ball (grid_ladder (2 * p + 1)) / shell_core) ^ 2) * (grid_tip a * (grid_tip b * (grid_size_beyond 0 a b 0 + grid_size_beyond 0 a b 0))) = (∫ (s : ℝ) in 0..grid_ball (grid_ladder (2 * p + 1)), coreWeight s • onEnds Γ a b s).re + 2 * grid_tip a * grid_tip b * grid_size_beyond 0 a b 0 * (4 * π * shell_core ^ 2 * rexp (-(grid_ball (grid_ladder (2 * p + 1)) / shell_core) ^ 2)) -/ ring)
  -- Within the ball, the cut changes nothing.
  --> s : ℝ;  hs : s ∈ Set.Ioc 0 (grid_ball (grid_ladder (2 * p + 1)))
  --> ⊢ ∫ (n : Dir), ∫ (n' : Dir), endPart (cut X Γ) a b (↑n) (s • ↑n') ∂𝕊 ∂𝕊 = onEnds Γ a b s
  refine integral_congr_ae (.of_forall fun n =>
    integral_congr_ae (.of_forall fun m => (endPart_cut ..).trans (ite_eq_left (hX.trans_le' ?_))))
  --> n m : Dir
  --> ⊢ ‖s • ↑m - (shell_length a / 2) • ↑Dir.up + (shell_length b / 2) • ↑n‖ ≤ grid_ball (grid_ladder (2 * p + 1)) + shell_length a / 2 + shell_length b / 2
  grw [norm_add_le, norm_sub_le, arm m hs.1, hs.2, arm _ (half_pos (H.charges.length a ha).1),
    arm n (half_pos (H.charges.length b hb).1)]

/-- The energy of two shells, in both orders. -/
def bothOrders (a b : ℕ) : ℝ :=
  (if a = b then 1 else 2 : ℕ) * (shell_volume a * shell_volume b) *
    formPair Brake.source brake_metric (remainder dataPhase) a b

/-- By symmetry, we may take the longer shell first. -/
theorem formShells_eq :
    formShells Brake.source brake_metric (remainder dataPhase) =
      ∑ a ∈ range shell_count, ∑ b ∈ range (a + 1), bothOrders a b := by
  simp only [formShells, mul_sum]
  --> ⊢ ∑ x ∈ range shell_count, ∑ i ∈ range shell_count, shell_volume x * (shell_volume i * formPair Brake.source brake_metric (remainder dataPhase) x i) = …
  induction shell_count with
  --> ⊢ ∑ x ∈ range 0, ∑ i ∈ range 0, … = ∑ a ∈ range 0, ∑ b ∈ range (a + 1), bothOrders a b
  | zero => rfl
  | succ n ih =>
    --> n : ℕ
    --> ih : ∑ x ∈ range n, ∑ i ∈ range n, shell_volume x * (shell_volume i * formPair Brake.source brake_metric (remainder dataPhase) x i) = ∑ a ∈ range n, ∑ b ∈ range (a + 1), bothOrders a b
    --> ⊢ ∑ x ∈ range (n + 1), ∑ i ∈ range (n + 1), … = ∑ a ∈ range (n + 1), ∑ b ∈ range (a + 1), bothOrders a b
    rw [sum_range_succ, sum_range_succ fun a => ∑ b ∈ _, bothOrders a b, ← ih]
    --> ⊢ ∑ x ∈ range n, … + ∑ i ∈ range (n + 1), shell_volume n * (shell_volume i * formPair Brake.source brake_metric (remainder dataPhase) n i) = ∑ x ∈ range n, ∑ i ∈ range n, shell_volume x * (shell_volume i * formPair Brake.source brake_metric (remainder dataPhase) x i) + ∑ b ∈ range (n + 1), bothOrders n b
    simp only [sum_range_succ, sum_add_distrib, add_assoc, add_right_inj]
    --> ⊢ ∑ x ∈ range n, shell_volume x * (shell_volume n * formPair Brake.source brake_metric (remainder dataPhase) x n) + (∑ i ∈ range n, … + shell_volume n * (shell_volume n * formPair Brake.source brake_metric (remainder dataPhase) n n)) = ∑ b ∈ range n, bothOrders n b + bothOrders n n
    rw [← add_assoc, ← sum_add_distrib]
    --> ⊢ ∑ x ∈ range n, (… + shell_volume n * (shell_volume x * formPair Brake.source brake_metric (remainder dataPhase) n x)) + … = …
    refine congrArg₂ _ (sum_congr rfl fun b hb => ?_) (by simp [bothOrders, mul_assoc])
    --> b : ℕ;  hb : b ∈ range n
    --> ⊢ shell_volume b * (shell_volume n * formPair Brake.source brake_metric (remainder dataPhase) b n) + shell_volume n * (shell_volume b * formPair Brake.source brake_metric (remainder dataPhase) n b) = bothOrders n b
    rw [bothOrders, ite_eq_right (mem_range.1 hb).ne',
      formPair_comm
        (isCorrelation_remainder isPhase_dataPhase) (isSymmetric_remainder isPhase_dataPhase)]
    --> ⊢ shell_volume b * (shell_volume n * …) + shell_volume n * (shell_volume b * formPair Brake.source brake_metric (remainder dataPhase) n b) = ↑2 * (shell_volume n * shell_volume b) * formPair Brake.source brake_metric (remainder dataPhase) n b
    ring

namespace HasGrid

variable (H : HasGrid)
include H

/-- The cut changes the energy by at most the product of two norms. -/
theorem abs_sub_cut_le (ha : a < shell_count) (le : b ≤ a) (ball : ℕ) (X : ℝ) :
    |formPair Brake.source brake_metric (remainder dataPhase) a b -
        formPair Brake.source brake_metric (cut X (remainder dataPhase)) a b| ≤
      grid_cut_error a b ball X := by
  have hΓ := isCorrelation_remainder isPhase_dataPhase
  --> hΓ : IsCorrelation (remainder dataPhase)
  have near := isCorrelation_cut hΓ (isSymmetric_remainder isPhase_dataPhase) X
  --> near : IsCorrelation (cut X (remainder dataPhase))
  have rest := (hΓ.shells (shell_length a) (shell_length b)).sub
    (near.shells (shell_length a) (shell_length b))
  --> rest : IsFamily fun x r => onShells (remainder dataPhase) (shell_length a) (shell_length b) x r - onShells (cut X (remainder dataPhase)) (shell_length a) (shell_length b) x r
  rw [← H.brake.isForm.formPair_sub a hΓ near, H.brake.formPair_metric (hΓ.sub near)]
  --> ⊢ |dataMove.pairEnergy (fun A B => remainder dataPhase A B - cut X (remainder dataPhase) A B) (shell_length a) (shell_length b) + formPair Brake.source brake_weight (fun A B => remainder dataPhase A B - cut X (remainder dataPhase) A B) a b| ≤ grid_cut_error a b ball X
  simp only [Move.pairEnergy, formPair, ← Complex.re_sum, ← Complex.add_re, grid_cut_error, add_mul]
  --> ⊢ |(coupling (dataMove.ofLength (shell_length a)) (dataMove.ofLength (shell_length b)) (onShells … (shell_length a) (shell_length b)) + ∑ i ∈ range 2, ∑ i_1 ∈ range 2, coupling (weighedBy (brake_weight (i + i_1)) (Brake.source a i)) (Brake.source b i_1) (onShells … (shell_length a) (shell_length b))).re| ≤ grid_far_reach a b ball X * √(grid_far_square a b X) + grid_brake_reach a b X * √(grid_far_square a b X)
  refine (Complex.abs_re_le_norm _).trans ((fun far norm =>
      norm_add_le_of_le (H.charges.reach H.blur ha (le.trans_lt ha) ball X rest norm far)
        (H.brake_reach ha (le.trans_lt ha) rest norm far))
    (fun _ r hr => by simp [onShells_cut, hr]) fun n m => ?_)
  --> n m : Dir
  --> ⊢ NormLe MeasureTheory.volume (fun r => onShells (remainder dataPhase) (shell_length a) (shell_length b) (↑n, ↑m) r - onShells (cut X (remainder dataPhase)) (shell_length a) (shell_length b) (↑n, ↑m) r) √(grid_far_square a b X)
  obtain ⟨G, hG, above, total⟩ := H.farLe ha le X n m
  --> G : Space → ℝ;  hG : Integrable G MeasureTheory.volume
  --> above : ∀ (t : Space), {r | X ≤ ‖r‖}.indicator (fun x => ‖shellRemainder a b (↑n, ↑m) x‖ ^ 2) t ≤ G t
  --> total : ∫ (t : Space), G t ≤ grid_far_square a b X
  refine .of_sq_le (rest.integrable _).1 hG (.of_forall fun r => le_trans ?_ (above r)) total
  --> r : Space  ⊢ ‖…‖ ^ 2 ≤ {r | X ≤ ‖r‖}.indicator (fun x => ‖shellRemainder a b (↑n, ↑m) x‖ ^ 2) r
  obtain hr | hr := lt_or_ge ‖r‖ X
  --> hr : ‖r‖ < X
  · simp [onShells_cut, hr]
  --> hr : X ≤ ‖r‖
  · simp [onShells_cut, hr, hr.not_gt]

/-- **One pair of shells**, with its two jobs. -/
theorem bothOrders_le (hp : p < grid_pairs) :
    bothOrders (grid_shell (2 * p) 0) (grid_shell (2 * p) 1) ≤
      jobSum (remainder dataPhase) (2 * p) + jobSum (remainder dataPhase) (2 * p + 1) +
        grid_pair_error p := by
  have hΓ := isCorrelation_remainder isPhase_dataPhase
  --> hΓ : IsCorrelation (remainder dataPhase)
  have hs := isSymmetric_remainder isPhase_dataPhase
  --> hs : IsSymmetric (remainder dataPhase)
  have pos : 0 ≤ grid_volume (2 * p) := mul_nonneg (by positivity)
    (mul_pos (H.volume _ (H.shell_lt hp 0)).2 (H.volume _ (H.shell_lt hp 1)).2).le
  have ball := H.integral_onEnds_le hp H.continuation hΓ hs rfl
  --> ball : 0 ≤ grid_volume (2 * p + 1) → grid_volume (2 * p + 1) * (∫ (s : ℝ) in 0..grid_ball (grid_ladder (2 * p + 1)), coreWeight s • onEnds (remainder dataPhase) (grid_shell (2 * p + 1) 0) (grid_shell (2 * p + 1) 1) s).re ≤ jobSum (remainder dataPhase) (2 * p + 1) + grid_volume (2 * p + 1) * grid_ball_error (2 * p + 1)
  rw [grid_volume, H.same p hp 0 two_pos, H.same p hp 1 one_lt_two, ← grid_volume] at ball
  --> ball : 0 ≤ grid_volume (2 * p) → grid_volume (2 * p) * (∫ (s : ℝ) in 0..grid_ball (grid_ladder (2 * p + 1)), coreWeight s • onEnds (remainder dataPhase) (grid_shell (2 * p) 0) (grid_shell (2 * p) 1) s).re ≤ … + grid_volume (2 * p) * grid_ball_error (2 * p + 1)
  change grid_volume (2 * p) * _ ≤ _
  --> ⊢ grid_volume (2 * p) * formPair Brake.source brake_metric (remainder dataPhase) (grid_shell (2 * p) 0) (grid_shell (2 * p) 1) ≤ …
  grw [sub_le_iff_le_add.1 (le_of_abs_le (H.abs_sub_cut_le (H.shell_lt hp 0)
      (H.order p hp) (grid_smear (2 * p)) (grid_horizon (2 * p)))),
    H.brake.formPair_eq _ _ H.core_pos (isCorrelation_cut hΓ hs _) (isSymmetric_cut hs),
    H.overLengths_soft hΓ ((end_nonneg _).trans (H.horizon p hp).1), H.integral_softMean_le hp,
    H.integral_onSphere_le hp H.continuation hΓ hs,
    H.overLengths_hard hp H.continuation hΓ hs rfl rfl (H.horizon p hp).2, grid_pair_error,
    grid_tail_error]
  linarith [ball pos, H.overSpheres_le hp H.continuation hΓ hs pos]

/-- **The energy of the remainder**, summed over all pairs of shells, is at most the sum of all jobs
plus the checker's error. -/
theorem formShells_le :
    formShells Brake.source brake_metric (remainder dataPhase) ≤
      ∑ job ∈ range grid_jobs, jobSum (remainder dataPhase) job + grid_error := by
  have twos (f : ℕ → ℝ) (n) :
      ∑ job ∈ range (2 * n), f job = ∑ p ∈ range n, (f (2 * p) + f (2 * p + 1)) := by
    induction n <;> simp [mul_add, sum_range_succ, add_assoc, *]
  -- Each pair of jobs accounts for one pair of shells.
  have count (p) (hp : p ∈ range grid_pairs) : ∑ a ∈ range shell_count, ∑ b ∈ range (a + 1),
      (if grid_shell (2 * p) 0 = a ∧ grid_shell (2 * p) 1 = b then 1 else 0 : ℕ) * bothOrders a b =
      bothOrders (grid_shell (2 * p) 0) (grid_shell (2 * p) 1) := by
    rw [mem_range] at hp
    --> hp : p < grid_pairs
    simp [ite_and, H.shell_lt hp 0, H.order p hp]
  grw [H.even, twos, grid_error, ← add_assoc, ← sum_add_distrib, formShells_eq,
    ← sum_le_sum fun p hp => (count p hp).trans_le (H.bothOrders_le (mem_range.1 hp)), sum_comm,
    ← sum_add_distrib]
  --> ⊢ ∑ a ∈ range shell_count, ∑ b ∈ range (a + 1), bothOrders a b ≤ ∑ x ∈ range shell_count, (∑ x_1 ∈ range grid_pairs, ∑ b ∈ range (x + 1), ↑(if grid_shell (2 * x_1) 0 = x ∧ grid_shell (2 * x_1) 1 = b then 1 else 0) * bothOrders x b + ∑ b ∈ range (x + 1), grid_jobless_error x b)
  refine sum_le_sum fun a ha => ?_
  --> a : ℕ;  ha : a ∈ range shell_count
  --> ⊢ ∑ b ∈ range (a + 1), bothOrders a b ≤ ∑ x ∈ range grid_pairs, ∑ b ∈ range (a + 1), ↑(if grid_shell (2 * x) 0 = a ∧ grid_shell (2 * x) 1 = b then 1 else 0) * bothOrders a b + ∑ b ∈ range (a + 1), grid_jobless_error a b
  rw [sum_comm, ← sum_add_distrib]
  --> ⊢ ∑ b ∈ range (a + 1), bothOrders a b ≤ ∑ x ∈ range (a + 1), (∑ x_1 ∈ range grid_pairs, ↑(if grid_shell (2 * x_1) 0 = a ∧ grid_shell (2 * x_1) 1 = x then 1 else 0) * bothOrders a x + grid_jobless_error a x)
  refine sum_le_sum fun b hb => ?_
  -- Unless two shells have just one pair of jobs, we bound their whole energy, by a cut at the
  -- distance 0.
  --> b : ℕ;  hb : b ∈ range (a + 1)
  --> ⊢ bothOrders a b ≤ ∑ x ∈ range grid_pairs, ↑(if grid_shell (2 * x) 0 = a ∧ grid_shell (2 * x) 1 = b then 1 else 0) * bothOrders a b + grid_jobless_error a b
  have whole := H.abs_sub_cut_le (mem_range.1 ha) (mem_range_succ_iff.1 hb) 0 0
  --> whole : |formPair Brake.source brake_metric (remainder dataPhase) a b - formPair Brake.source brake_metric (cut 0 (remainder dataPhase)) a b| ≤ grid_cut_error a b 0 0
  rw [sub_eq_self.2
    (by simp [formPair, coupling, interaction, hat, onShells_cut, (norm_nonneg _).not_gt])] at whole
  --> whole : |formPair Brake.source brake_metric (remainder dataPhase) a b| ≤ grid_cut_error a b 0 0
  rw [← sub_le_iff_le_add', ← sum_mul, ← one_sub_mul, bothOrders, ← mul_assoc, ← Nat.cast_sum,
    grid_jobless_error]
  refine iteInduction (fun one => ?_) fun _ =>
    (le_norm_self _).trans (norm_mul_le_of_le le_rfl whole)
  --> one : (∑ p ∈ range grid_pairs, if grid_shell (2 * p) 0 = a ∧ grid_shell (2 * p) 1 = b then 1 else 0) = 1
  --> ⊢ (1 - ↑(∑ x ∈ range grid_pairs, if … then 1 else 0)) * (↑(if a = b then 1 else 2) * (shell_volume a * shell_volume b)) * formPair Brake.source brake_metric (remainder dataPhase) a b ≤ 0
  rw [one]; /-> ⊢ (1 - ↑1) * … * … ≤ 0 -/ simp

end HasGrid

end Jellium.Sharp.Grid

end

end Jellium.Upper.Sharp.Quadrature.Main

section Jellium.Upper.Sharp.Quadrature.Solved

/-!
# The upright dipoles that we have solved stand for all others

The folder `Sea` solves the sea in the field of one dipole of each shell, which is *upright*, on the
polar axis. Any other dipole of that length is its image under a rigid motion, which changes none of
the numbers in `IsSolved`. This proves what the rest of our folder assumes about single dipoles.

## Main statement

* `HasSolutions.allSolved`.
-/

open MeasureTheory Real Numerics Jellium.Math Jellium.Kick Jellium.Growth Jellium.Dipoles
open scoped Shortcuts

namespace Jellium.Sharp.Grid

/-- The assertions of `Solutions.py`, and those about the solver. -/
structure HasSolutions : Prop where
  sea : Sea.SeaChecks
  gentle_lt : grid_gentle < 1
  entry : ∀ a < shell_count, |sea_entry a| + sea_hole_error a ≤ grid_entry a
  kicks : ∀ a < shell_count, ∀ s < 2,
    letI p := 2 * a + s
    √(sea_peak p) / √(1 - sea_peak p) ≤ grid_gentle ∧ 0 < grid_det a s 0 ∧
    grid_det a s 0 ≤ sea_det p 0 ∧ sea_det p 1 ≤ grid_det a s 1

/-- The bounds on a single dipole are invariant under rigid motions. -/
theorem IsSolved.motion {a : ℕ} {A : Dipole} (h : IsSolved a A) (g : RigidMotion) :
    IsSolved a (g A.1, g A.2) := by
  refine ⟨(isMild_motion isPhase_dataPhase g A).2 h.mild, ?_, h.gentle_lt, fun s hs => ?_,
      h.det_pos, fun s hs => ?_⟩ <;>
    simp only [ownEntry, kick, (isPhase_dataPhase _).central.kick_motion]
  --> ⊢ ‖green (fun z => dipoleKick (dataPhase 0) A ((AffineIsometryEquiv.symm g) z)) (g A.1) (g A.2)‖ ≤ grid_entry a
  · rw [green_motion _ _ _ (h.gentle 0 two_pos).1]; /-> ⊢ ‖green (kick 0 A) A.1 A.2‖ ≤ grid_entry a -/ exact h.entry
  --> s : ℕ;  hs : s < 2
  --> ⊢ IsGentle (fun z => dipoleKick (dataPhase s) A ((AffineIsometryEquiv.symm g) z)) grid_gentle
  · obtain ⟨weak, le⟩ := h.gentle s hs
    --> weak : IsWeakKick 1 (kick s A);  le : ‖amplitude 1 (kick s A)‖ ≤ grid_gentle
    exact ⟨isWeakKick_motion g weak, (isTransported_amplitude g weak).norm_le le⟩
  --> s : ℕ;  hs : s < 2
  --> ⊢ ‖seaDet 1 fun z => dipoleKick (dataPhase s) A ((AffineIsometryEquiv.symm g) z)‖ ∈ Set.Icc (grid_det a s 0) (grid_det a s 1)
  · convert h.det s hs using 2
    --> ⊢ (seaDet 1 fun z => dipoleKick (dataPhase s) A ((AffineIsometryEquiv.symm g) z)) = seaDet 1 (kick s A)
    exact (seaMoment_comp_motion g.symm (h.gentle s hs).integrable _ _).trans
      (congrArg₂ _ (Subsingleton.elim ..) (Subsingleton.elim ..))

/-- **All dipoles of the shells obey the bounds** of `Singles.py`. -/
theorem HasSolutions.allSolved (H : HasSolutions) : AllSolved := by
  rintro a A ⟨ha, length⟩
  --> a : ℕ;  A : Dipole;  ha : a < shell_count;  length : ‖A.1 - A.2‖ = shell_length a  ⊢ IsSolved a A
  have holes := H.sea.hasHoles ha (H.sea.holes a ha)
  --> holes : Sea.HasHoles a ∧ sea_is_field (sea_hole_table a 4) = 1 ∧ sea_is_field (sea_hole_table a 5) = 1 ∧ Sea.Near (sea_hole_table a 4) ((Sea.localOp (Sea.hole a 1)) (Sea.hole a (-1))) ∧ Sea.Near (sea_hole_table a 5) ((mulOp (Sea.shellKick 0 a)) ((Sea.localOp (Sea.hole a 1)) (Sea.hole a (-1))))
  obtain ⟨g, rfl⟩ := exists_motion (A := upright (shell_length a)) (B := A) <| by
    --> ⊢ ‖(upright (shell_length a)).1 - (upright (shell_length a)).2‖ = ‖A.1 - A.2‖
    refine (congrArg norm ?_).trans ((norm_onAxis _).trans (abs_norm _))
    --> ⊢ (upright (shell_length a)).1 - (upright (shell_length a)).2 = onAxis ‖A.1 - A.2‖
    ext i
    --> i : Fin 3
    --> ⊢ ((upright (shell_length a)).1 - (upright (shell_length a)).2).ofLp i = (onAxis ‖A.1 - A.2‖).ofLp i
    fin_cases i <;> simp [upright, onAxis, length, neg_div]
  --> g : RigidMotion
  --> length : ‖(g (upright (shell_length a)).1, g (upright (shell_length a)).2).1 - (g (upright (shell_length a)).1, g (upright (shell_length a)).2).2‖ = shell_length a
  --> ⊢ IsSolved a (g (upright (shell_length a)).1, g (upright (shell_length a)).2)
  refine .motion
    ⟨H.sea.isMild ha, ?_, H.gentle_lt, fun s hs => ?_, (H.kicks a ha · · |>.2.1), fun s hs => ?_⟩ g
  --> ⊢ ‖ownEntry dataPhase (upright (shell_length a))‖ ≤ grid_entry a
  · grw [← H.entry a ha, ← holes.1.entry, ← norm_eq_abs, ← Complex.norm_real]
    --> ⊢ … ≤ ‖↑(sea_entry a)‖ + ‖ownEntry dataPhase (upright (shell_length a)) - ↑(sea_entry a)‖
    exact norm_le_norm_add_norm_sub' _ _
  --> s : ℕ;  hs : s < 2  ⊢ IsGentle (kick s (upright (shell_length a))) grid_gentle
  all_goals
    obtain ⟨⟨tabled, -⟩, gentle, -, low, high⟩ := And.intro (H.sea.shell ha s) (H.kicks a ha s hs)
  --> tabled : Sea.Tabled (2 * a + s) (Sea.partKick (2 * a + s) 0) (Sea.partKick (2 * a + s) 1) (Sea.shellKick s a)
  --> gentle : √(sea_peak (2 * a + s)) / √(1 - sea_peak (2 * a + s)) ≤ grid_gentle
  --> low : grid_det a s 0 ≤ sea_det (2 * a + s) 0;  high : sea_det (2 * a + s) 1 ≤ grid_det a s 1
  · refine ⟨tabled.weak.1, (norm_mul_le_of_le (le_sqrt_of_sq_le ?_) tabled.weak.2).trans gentle⟩
    --> ⊢ ‖excitation 1 (kick s (upright (shell_length a)))‖ ^ 2 ≤ sea_peak (2 * a + s)
    rw [sq, ← CStarRing.norm_star_mul_self]
    --> ⊢ ‖star (excitation 1 (kick s (upright (shell_length a)))) * …‖ ≤ sea_peak (2 * a + s)
    exact tabled.defects.2.peak
  --> tabled : Sea.Tabled (2 * a + s) (Sea.partKick (2 * a + s) 0) (Sea.partKick (2 * a + s) 1) (Sea.shellKick s a)
  --> gentle : √(sea_peak (2 * a + s)) / √(1 - sea_peak (2 * a + s)) ≤ grid_gentle
  --> low : grid_det a s 0 ≤ sea_det (2 * a + s) 0;  high : sea_det (2 * a + s) 1 ≤ grid_det a s 1
  --> ⊢ ‖seaDet 1 (kick s (upright (shell_length a)))‖ ∈ Set.Icc (grid_det a s 0) (grid_det a s 1)
  · exact Set.Icc_subset_Icc low high tabled.norm_seaDet

end Jellium.Sharp.Grid

end Jellium.Upper.Sharp.Quadrature.Solved

/-!
----------------------------------------------------------------------------------------------------
# Chapter 15. Overlaps at all nodes

The overlap of two tables is a sum with one stage for each coordinate, so that only the last stage
is needed at every node.

* `Synthesis.Twin`: Dot products of twins
* `Synthesis.Cross`: Winograd's trick
* `Synthesis.Strand`: Strands
* `Synthesis.Tripolar`: Three axial functions on the sphere
* `Synthesis.Angle`: Reading the tables of angular functions
* `Synthesis.Knot`: Taylor's formula for the partial waves of a plane wave
* `Synthesis.Band`: Cosine series on the bands, and the moments of plane waves
* `Synthesis.Task`: What the synthesis computes
* `Synthesis.Fit`: The distance of a fit from its source
* `Synthesis.Overlap`: The overlap of two tables, as a sum over nodes
* `Synthesis.Azimuth`: The sum over the orders
* `Synthesis.Mass`: The size of an overlap on a whole ring
* `Synthesis.Convolution`: The product of two cosine series
* `Synthesis.Row`: Rows
* `Synthesis.Spectrum`: From partial waves to the rings
* `Synthesis.TaskBlock`: The spectrum of an overlap at one distance
* `Synthesis.End`: The overlaps where two ends meet
* `Synthesis.Zone`: The tables of one zone
* `Synthesis.GridBlock`: The tables of one block
* `Synthesis.Middle`: The overlaps between the middles
* `Synthesis.Main`: The overlaps at all nodes of the grid
-/

section Jellium.Upper.Sharp.Synthesis.Twin

/-!
# Dot products of twins

A *word* is a natural number `x` below `2³²`, and a *twin* packs two of them. The word stands for
`x - 2³¹` units of its last bit, in which we also measure its error. A dot product multiplies such
numbers by factors between `-1` and `1`. It can't overflow as long as the sum of their moduli, their
*mass*, fits into a word. That is why this folder has bounds like `2.1e9`, which is just below
`2³¹`. Before we round it, a dot product is a *total*, with 20 more binary places and an offset for
each twin.

## Main statements

* `isWord_near` and `isWord_round`: the words for a real number and for a quotient of integers.
* `totals_dot`: the error of a dot product.
-/

open Finset Numerics Jellium.Sharp.Sea

noncomputable section

namespace Jellium.Sharp.Synth

/-- The number that a word stands for, in units of its last bit. -/
def bits (x : ℕ) : ℝ := x - 2 ^ 31

/-- The word `x` is within `e` of the number `a`, in units of its last bit. -/
structure IsWord (x : ℕ) (a e : ℝ) : Prop where
  lt : x < 2 ^ 32
  near : |bits x - a| ≤ e

/-- The twins of a list of words. -/
def twins (w : ℕ → ℕ) (x : ℕ) : ℕ := synth_twin (w (2 * x)) (w (2 * x + 1))

/-- The checker's dot product of so many twins. -/
def dot (A B : ℕ → ℕ) (count : ℕ) : ℕ := ∑ n ∈ range count, sea_twin_mul (A n) (B n)

/-- A sum of `count` products of twins is within `e` of `a`, in units of the last bit of a word,
apart from its own rounding. -/
def Totals (count total : ℕ) (a e : ℝ) : Prop :=
  |(total - 2 ^ 52 * count) / 2 ^ 20 - a| ≤ e + count / 2 ^ 19

variable {x y n k d : ℕ} {a b e e' : ℝ} {A B v w : ℕ → ℕ} {c : ℕ → ℝ}

theorem bits_eq (x : ℕ) : bits x = 2 ^ 31 * word x := by rw [bits, word]; /-> ⊢ ↑x - 2 ^ 31 = 2 ^ 31 * (↑x / 2 ^ 31 - 1) -/ ring

@[simp] theorem bits_zero : bits 0x80000000 = 0 := by norm_num [bits]

@[simp] theorem bits_nil : bits synth_nil = 0 := bits_zero

theorem isWord_nil (h : 0 ≤ e := by positivity) : IsWord synth_nil 0 e := ⟨by decide, by simpa⟩

theorem abs_word_le (h : x < 2 ^ 32) : |word x| ≤ 1 := (isWide_word h).abs_le_one

theorem isWord_self (h : x < 2 ^ 32) : IsWord x (2 ^ 31 * word x) 0 := ⟨h, by simp [bits_eq]⟩

theorem IsWord.mono (h : IsWord x a e) (le : |a - b| + e ≤ e') : IsWord x b e' :=
  ⟨h.lt, by linarith [abs_sub_le (bits x) a b, h.near]⟩

theorem IsWord.abs_le (h : IsWord x a e) : |bits x| ≤ |a| + e := by
  linarith [abs_sub_abs_le_abs_sub (bits x) a, h.near]

/-- A list of even length consists of pairs. -/
theorem sum_range_pairs {M : Type} [AddCommMonoid M] (f : ℕ → M) (n : ℕ) :
    ∑ i ∈ range (2 * n), f i = ∑ i ∈ range n, (f (2 * i) + f (2 * i + 1)) := …  -- left out, as it's much like another proof

/-! ### Rounding -/

/-- The word for a real number is all but the nearest, unless it stops at an end of its range. -/
theorem synth_word_spec (a : ℝ) :
    synth_word a < 2 ^ 32 ∧ (synth_word a = 0 ∨ bits (synth_word a) ≤ 2 ^ 31 * a + 0.51) ∧
    (synth_word a = 2 ^ 32 - 1 ∨ 2 ^ 31 * a - 0.51 ≤ bits (synth_word a)) := by
  have := centred_spec 31 ((a + 1) * 0x80000000 + 0.49997)
  rw [show 2 ^ 31 = 0x80000000 by norm_num, ← synth_word] at this
  --> this : synth_word a < 2 ^ (31 + 1) ∧ (synth_word a = 0 ∨ ↑(synth_word a) < (a + 1) * 2147483648 + 0.49997) ∧ (synth_word a + 1 = 2 ^ (31 + 1) ∨ (a + 1) * 2147483648 + 0.49997 ≤ ↑(synth_word a + 1))
  push_cast [bits] at this ⊢
  --> this : synth_word a < 4294967296 ∧ … ∧ (synth_word a = 4294967295 ∨ (a + 1) * 2147483648 + 0.49997 ≤ ↑(synth_word a) + 1)
  --> ⊢ synth_word a < 4294967296 ∧ (synth_word a = 0 ∨ ↑(synth_word a) - 2 ^ 31 ≤ 2 ^ 31 * a + 0.51) ∧ (synth_word a = 4294967295 ∨ 2 ^ 31 * a - 0.51 ≤ ↑(synth_word a) - 2 ^ 31)
  exact ⟨this.1, this.2.1.imp_right (by grind), this.2.2.imp (by omega) (by grind)⟩

/-- Cutting a number off at `± 1` only brings it closer to those in between. -/
theorem isWord_near (a : ℝ) (h : |b| ≤ 1) :
    IsWord (synth_word a) (2 ^ 31 * b) (2 ^ 31 * |a - b| + 1) := by
  obtain ⟨lt, low, high⟩ := synth_word_spec a
  --> lt : synth_word a < 2 ^ 32;  low : synth_word a = 0 ∨ bits (synth_word a) ≤ 2 ^ 31 * a + 0.51
  --> high : synth_word a = 2 ^ 32 - 1 ∨ 2 ^ 31 * a - 0.51 ≤ bits (synth_word a)
  refine ⟨lt, abs_le.2 ⟨?_, ?_⟩⟩
  --> ⊢ -(2 ^ 31 * |a - b| + 1) ≤ bits (synth_word a) - 2 ^ 31 * b
  · rcases high with e | le <;> [norm_num [e, bits]; skip] <;> grind
  --> ⊢ bits (synth_word a) - 2 ^ 31 * b ≤ 2 ^ 31 * |a - b| + 1
  · rcases low with e | le <;> [norm_num [e, bits]; skip] <;> grind

theorem isWord_word (h : |a| ≤ 1) : IsWord (synth_word a) (2 ^ 31 * a) 1 := by
  simpa using isWord_near a h

theorem isWord_of_small (h : |a| ≤ 0.99) : IsWord (synth_word a) (2 ^ 31 * a) 0.51 := …  -- left out, as it's much like another proof

/-- A word that isn't at an end of its range wasn't cut off. -/
theorem isWord_of_inside (h : 0 < synth_word a ∧ synth_word a < 0xFFFFFFFF) :
    |a| ≤ 1 ∧ IsWord (synth_word a) (2 ^ 31 * a) 0.51 := by
  obtain ⟨lt, low, high⟩ := synth_word_spec a
  --> lt : synth_word a < 2 ^ 32;  low : synth_word a = 0 ∨ bits (synth_word a) ≤ 2 ^ 31 * a + 0.51
  --> high : synth_word a = 2 ^ 32 - 1 ∨ 2 ^ 31 * a - 0.51 ≤ bits (synth_word a)
  have low := low.resolve_left h.1.ne'
  --> low : bits (synth_word a) ≤ 2 ^ 31 * a + 0.51
  have high := high.resolve_left (by omega)
  --> high : 2 ^ 31 * a - 0.51 ≤ bits (synth_word a)
  have : (1 : ℝ) ≤ synth_word a ∧ (synth_word a : ℝ) < 0xFFFFFFFF := mod_cast h
  refine ⟨?_, lt, ?_⟩ <;> grind [bits]

/-- We round to the nearest word, except that the subtraction stops at 0. -/
theorem synth_round_spec (x y : ℕ) (hd : 0 < d) :
    (x - y) / d - 1 / 2 ≤ bits (synth_round x y d) ∧
    bits (synth_round x y d) ≤ max (-2 ^ 31) ((x - y) / d + 1 / 2 : ℝ) := by
  have split := Nat.div_add_mod (x + 0x80000000 * d + d / 2 - y) d
  --> split : d * ((x + 2147483648 * d + d / 2 - y) / d) + (x + 2147483648 * d + d / 2 - y) % d = x + 2147483648 * d + d / 2 - y
  have rest := Nat.mod_lt (x + 0x80000000 * d + d / 2 - y) hd
  --> rest : (x + 2147483648 * d + d / 2 - y) % d < d
  rw [← synth_round] at split
  --> split : d * synth_round x y d + (x + 2147483648 * d + d / 2 - y) % d = x + 2147483648 * d + d / 2 - y
  generalize synth_round x y d = r at *
  --> r : ℕ;  split : d * r + (x + 2147483648 * d + d / 2 - y) % d = x + 2147483648 * d + d / 2 - y
  --> ⊢ (↑x - ↑y) / ↑d - 1 / 2 ≤ bits r ∧ bits r ≤ max (-2 ^ 31) ((↑x - ↑y) / ↑d + 1 / 2)
  have pos : (0 : ℝ) < d := mod_cast hd
  have low : 2 * x + 2 ^ 32 * d ≤ 2 * (d * r + y) + d := by omega
  have high : d * r = 0 ∨ 2 * (d * r + y) ≤ 2 * x + 2 ^ 32 * d + d := by omega
  rw [bits, le_max_iff, sub_le_iff_le_add, div_le_iff₀ pos, ← sub_le_iff_le_add (c := 1 / 2),
    le_div_iff₀ pos]
  --> ⊢ ↑x - ↑y ≤ (↑r - 2 ^ 31 + 1 / 2) * ↑d ∧ (↑r - 2 ^ 31 ≤ -2 ^ 31 ∨ (↑r - 2 ^ 31 - 1 / 2) * ↑d ≤ ↑x - ↑y)
  refine ⟨by rify at low; linarith, high.imp (by simp [hd.ne']) fun h => by rify at h; /-> h : 2 * (↑d * ↑r + ↑y) ≤ 2 * ↑x + 2 ^ 32 * ↑d + ↑d  ⊢ (↑r - 2 ^ 31 - 1 / 2) * ↑d ≤ ↑x - ↑y -/ linarith⟩

theorem synth_round_self (x : ℕ) (hd : 0 < d) : synth_round x x d = synth_nil := by
  rw [synth_round, add_assoc, Nat.add_sub_cancel_left, mul_comm, Nat.mul_add_div hd,
    Nat.div_eq_of_lt (by omega), synth_nil]

/-- A quotient that fits into a word is rounded by at most half a unit. -/
theorem isWord_round (hd : 0 < d) (h : |(x - y : ℝ) / d| ≤ 2.1e9) :
    IsWord (synth_round x y d) ((x - y) / d) (1 / 2) := by
  have := synth_round_spec x y hd
  --> this : (↑x - ↑y) / ↑d - 1 / 2 ≤ bits (synth_round x y d) ∧ bits (synth_round x y d) ≤ max (-2 ^ 31) ((↑x - ↑y) / ↑d + 1 / 2)
  generalize (x - y : ℝ) / d = a at *
  --> a : ℝ;  h : |a| ≤ 21e8
  --> this : a - 1 / 2 ≤ bits (synth_round x y d) ∧ bits (synth_round x y d) ≤ max (-2 ^ 31) (a + 1 / 2)
  --> ⊢ IsWord (synth_round x y d) a (1 / 2)
  constructor <;> [rify; skip] <;> grind [bits]

/-- If a number may be close to 1, we cut it off at the largest word. -/
theorem isWord_clip (hd : 0 < d) (hb : |b| ≤ 1) (h : |(x - y) / d - 2 ^ 31 * b| ≤ e - 1 / 2)
    (he : 1 ≤ e := by norm_num) : IsWord (min (synth_round x y d) 0xFFFFFFFF) (2 ^ 31 * b) e := by
  have := synth_round_spec x y hd
  --> this : (↑x - ↑y) / ↑d - 1 / 2 ≤ bits (synth_round x y d) ∧ bits (synth_round x y d) ≤ max (-2 ^ 31) ((↑x - ↑y) / ↑d + 1 / 2)
  generalize (x - y : ℝ) / d = a at *
  --> a : ℝ;  h : |a - 2 ^ 31 * b| ≤ e - 1 / 2
  --> this : a - 1 / 2 ≤ bits (synth_round x y d) ∧ bits (synth_round x y d) ≤ max (-2 ^ 31) (a + 1 / 2)
  exact ⟨by omega, by push_cast [bits] at this ⊢; /-> this : a - 1 / 2 ≤ ↑(synth_round x y d) - 2 ^ 31 ∧ ↑(synth_round x y d) - 2 ^ 31 ≤ max (-2 ^ 31) (a + 1 / 2)  ⊢ |min (↑(synth_round x y d)) 4294967295 - 2 ^ 31 - 2 ^ 31 * b| ≤ e -/ grind⟩

/-- A fraction of a word has that fraction of its error, and is rounded again. -/
theorem IsWord.rescale (h : IsWord x a e) (small : |a| + e ≤ 2.1e9) (hd : 0 < d) (le : k ≤ d) :
    IsWord (synth_rescale n x k d) ((-1) ^ n * k / d * a) (k / d * e + 1 / 2) := by
  have factor : |((-1) ^ n * k / d : ℝ)| ≤ k / d := by simp [abs_div]
  have same : ((k * sea_signed n x : ℕ) - (k * 0x80000000 : ℕ)) / d =
      (-1) ^ n * k / d * bits x := by
    rw [neg_one_pow_eq_pow_mod_two]
    --> ⊢ (↑(k * sea_signed n x) - ↑(k * 2147483648)) / ↑d = (-1) ^ (n % 2) * ↑k / ↑d * bits x
    rcases n.mod_two_eq_zero_or_one with e | e <;>
      simp [sea_signed, e, bits, show x ≤ 0x100000000 from h.lt.le] <;> ring
  rw [synth_rescale]
  --> ⊢ IsWord (synth_round (k * sea_signed n x) (k * 2147483648) d) ((-1) ^ n * ↑k / ↑d * a) (↑k / ↑d * e + 1 / 2)
  refine (isWord_round hd ?_).mono ?_
  --> ⊢ |(↑(k * sea_signed n x) - ↑(k * 2147483648)) / ↑d| ≤ 21e8
  · grw [same, abs_mul_le factor h.abs_le, small, le, div_self_le_one, one_mul]
  --> ⊢ |(↑(k * sea_signed n x) - ↑(k * 2147483648)) / ↑d - (-1) ^ n * ↑k / ↑d * a| + 1 / 2 ≤ ↑k / ↑d * e + 1 / 2
  · grw [same, ← mul_sub, abs_mul_le factor h.near]

/-! ### Twins -/

theorem dot_congr {A' B' : ℕ → ℕ} (hA : ∀ n < k, A n = A' n) (hB : ∀ n < k, B n = B' n) :
    dot A B k = dot A' B' k :=
  sum_congr rfl fun n hn => by rw [hA n (mem_range.1 hn), hB n (mem_range.1 hn)]

theorem twin_halves (h : x < 2 ^ 32) :
    synth_twin x y % 0x100000000 = x ∧ synth_twin x y / 0x100000000 = y := by
  rw [synth_twin]; /-> ⊢ (x + 4294967296 * y) % 4294967296 = x ∧ (x + 4294967296 * y) / 4294967296 = y -/ omega

theorem cast_distance (x y : ℕ) : (synth_distance x y : ℝ) = |(x - y : ℝ)| := by
  simp only [synth_distance, Nat.cast_add, cast_tsub]; grind

theorem cast_twin_mass (h : x < 2 ^ 32) :
    (synth_twin_mass (synth_twin x y) : ℝ) = |bits x| + |bits y| := by
  norm_num [synth_twin_mass, twin_halves h, cast_distance, bits]

namespace Totals

theorem add (h : Totals n x a e) (h' : Totals k y b e') :
    Totals (n + k) (x + y) (a + b) (e + e') := by
  unfold Totals at *; push_cast; /-> h : |(↑x - 2 ^ 52 * ↑n) / 2 ^ 20 - a| ≤ e + ↑n / 2 ^ 19;  h' : |(↑y - 2 ^ 52 * ↑k) / 2 ^ 20 - b| ≤ e' + ↑k / 2 ^ 19  ⊢ |(↑x + ↑y - 2 ^ 52 * (↑n + ↑k)) / 2 ^ 20 - (a + b)| ≤ e + e' + (↑n + ↑k) / 2 ^ 19 -/ grind

theorem sum {E : ℕ → ℝ} (h : ∀ j < k, Totals (v j) (w j) (c j) (E j)) :
    Totals (∑ j ∈ range k, v j) (∑ j ∈ range k, w j) (∑ j ∈ range k, c j) (∑ j ∈ range k, E j) := by
  induction k with
  --> h : ∀ j < 0, Totals (v j) (w j) (c j) (E j)
  --> ⊢ Totals (∑ j ∈ range 0, v j) (∑ j ∈ range 0, w j) (∑ j ∈ range 0, c j) (∑ j ∈ range 0, E j)
  | zero => simp [Totals]
  --> ih : (∀ j < k, Totals (v j) (w j) (c j) (E j)) → Totals (∑ j ∈ range k, v j) (∑ j ∈ range k, w j) (∑ j ∈ range k, c j) (∑ j ∈ range k, E j)
  --> h : ∀ j < k + 1, Totals (v j) (w j) (c j) (E j)
  --> ⊢ Totals (∑ j ∈ range (k + 1), v j) (∑ j ∈ range (k + 1), w j) (∑ j ∈ range (k + 1), c j) (∑ j ∈ range (k + 1), E j)
  | succ k ih => simpa only [sum_range_succ] using (ih (by grind)).add (h k k.lt_add_one)

end Totals

/-- The product of two twins rounds down twice. -/
theorem totals_twin_mul (hx : x < 2 ^ 32) (hy : y < 2 ^ 32) (hn : n < 2 ^ 32) (hk : k < 2 ^ 32) :
    Totals 1 (sea_twin_mul (synth_twin x y) (synth_twin n k))
      (bits x * word n + bits y * word k) 0 := by
  have key {x y} (hx : x < 2 ^ 32) (hy : y < 2 ^ 32) :=
    And.intro (div_bounds (d := 2048) (x * y) (by simp))
      (abs_le.1 (abs_mul_le (abs_word_le hx) (abs_word_le hy))).1
  --> key : ∀ {x y : ℕ}, x < 2 ^ 32 → y < 2 ^ 32 → (↑2048 * ↑(x * y / 2048) ≤ ↑(x * y) ∧ ↑(x * y) < ↑2048 * (↑(x * y / 2048) + 1)) ∧ -(1 * 1) ≤ word x * word y
  have both := And.intro (key hx hn) (key hy hk)
  --> both : ((↑2048 * ↑(x * n / 2048) ≤ ↑(x * n) ∧ ↑(x * n) < ↑2048 * (↑(x * n / 2048) + 1)) ∧ -(1 * 1) ≤ word x * word n) ∧ (↑2048 * ↑(y * k / 2048) ≤ ↑(y * k) ∧ ↑(y * k) < ↑2048 * (↑(y * k / 2048) + 1)) ∧ -(1 * 1) ≤ word y * word k
  simp only [Totals, sea_twin_mul, twin_halves hx, twin_halves hn, cast_tsub, word, bits] at both ⊢
  --> both : (… ∧ -(1 * 1) ≤ (↑x / 2 ^ 31 - 1) * (↑n / 2 ^ 31 - 1)) ∧ … ∧ -(1 * 1) ≤ (↑y / 2 ^ 31 - 1) * (↑k / 2 ^ 31 - 1)
  --> ⊢ |(max (↑(x * n / 2048 + y * k / 2048 + 9007199254740992) - ↑((x + n + (y + k)) * 1048576)) 0 - 2 ^ 52 * ↑1) / 2 ^ 20 - ((↑x - 2 ^ 31) * (↑n / 2 ^ 31 - 1) + (↑y - 2 ^ 31) * (↑k / 2 ^ 31 - 1))| ≤ 0 + ↑1 / 2 ^ 19
  push_cast at both ⊢
  --> both : ((2048 * ↑(x * n / 2048) ≤ ↑x * ↑n ∧ ↑x * ↑n < 2048 * (↑(x * n / 2048) + 1)) ∧ …) ∧ (2048 * ↑(y * k / 2048) ≤ ↑y * ↑k ∧ ↑y * ↑k < 2048 * (↑(y * k / 2048) + 1)) ∧ …
  --> ⊢ |(max (↑(x * n / 2048) + ↑(y * k / 2048) + 9007199254740992 - (↑x + ↑n + (↑y + ↑k)) * 1048576) 0 - 2 ^ 52 * 1) / 2 ^ 20 - …| ≤ 0 + 1 / 2 ^ 19
  rw [abs_le, max_def]
  split_ifs <;> constructor <;> linarith

/-- **A dot product** of the words `v` with the factors `c`, whose words `w` have the error `e`. -/
theorem totals_dot (hA : ∀ n < k, A n = twins v n) (hB : ∀ n < k, B n = twins w n)
    (hv : ∀ n < 2 * k, v n < 2 ^ 32) (hw : ∀ n < 2 * k, IsWord (w n) (2 ^ 31 * c n) e) :
    Totals k (dot A B k) (∑ n ∈ range (2 * k), bits (v n) * c n)
      ((∑ n ∈ range (2 * k), |bits (v n)|) * (e / 2 ^ 31)) := by
  rw [sum_mul, sum_range_pairs, sum_range_pairs, dot]
  --> ⊢ Totals k (∑ n ∈ range k, sea_twin_mul (A n) (B n)) (∑ i ∈ range k, (bits (v (2 * i)) * c (2 * i) + bits (v (2 * i + 1)) * c (2 * i + 1))) (∑ i ∈ range k, (|bits (v (2 * i))| * (e / 2 ^ 31) + |bits (v (2 * i + 1))| * (e / 2 ^ 31)))
  convert Totals.sum (v := fun _ => 1) fun n (hn : n < k) => ?_
  --> ⊢ k = ∑ j ∈ range k, 1
  · simp
  --> n : ℕ;  hn : n < k
  --> ⊢ Totals 1 (sea_twin_mul (A n) (B n)) (bits (v (2 * n)) * c (2 * n) + bits (v (2 * n + 1)) * c (2 * n + 1)) (|bits (v (2 * n))| * (e / 2 ^ 31) + |bits (v (2 * n + 1))| * (e / 2 ^ 31))
  have h₀ : 2 * n < 2 * k := by omega
  have h₁ : 2 * n + 1 < 2 * k := by omega
  -- Each twin is a total for its rounded factors, whose errors count with the moduli of the words.
  have exact := abs_le.1 (totals_twin_mul (hv _ h₀) (hv _ h₁) (hw _ h₀).lt (hw _ h₁).lt)
  have slip {i} (hi) := abs_le.1 (abs_mul_le (a := bits (v i)) le_rfl (bits_eq _ ▸ (hw i hi).near))
  --> slip : ∀ {i : ℕ}, i < 2 * k → -(|bits (v i)| * e) ≤ bits (v i) * (2 ^ 31 * word (w i) - 2 ^ 31 * c i) ∧ bits (v i) * (2 ^ 31 * word (w i) - 2 ^ 31 * c i) ≤ |bits (v i)| * e
  rw [hA n hn, hB n hn, Totals, twins, twins, abs_le]
  constructor <;> linarith [slip h₀, slip h₁]

theorem abs_sum_mul_le {s : Finset ℕ} {f : ℕ → ℝ} (h : ∀ n ∈ s, |c n| ≤ 1) :
    |∑ n ∈ s, f n * c n| ≤ ∑ n ∈ s, |f n| :=
  (abs_sum_le_sum_abs _ _).trans
    (sum_le_sum fun n hn => (abs_mul_le le_rfl (h n hn)).trans_eq (mul_one _))

end Jellium.Sharp.Synth

end

end Jellium.Upper.Sharp.Synthesis.Twin

section Jellium.Upper.Sharp.Synthesis.Cross

/-!
# Winograd's trick

Two terms of a dot product are `a c + b d = a b + c d - (a - d) (b - c)`. The first product belongs
to the words alone, and the second to their factors, so we tabulate both. What remains is one
subtraction of twins, and one multiplication.

With suitable signs and offsets, we call these three products the *blank*, the *spare* and the
*cross*. A *factor* `c` is stored as the integer `B (1 + c)`. Its unit `B` must be small enough that
no half of a twin borrows from the other.

## Main statements

* `winograd`: the error of such a dot product.
* `isWord_dot`: the word for it.
-/

open Finset Numerics Jellium.Sharp.Sea

noncomputable section

namespace Jellium.Sharp.Synth

/-- If `B` stands for 0 and `2 B` for 1, then `x` is within `e` units of the factor `c`. -/
structure IsFactor (B x : ℕ) (c e : ℝ) : Prop where
  le : x ≤ 2 * B
  near : |x - B - B * c| ≤ e

/-- The twins of a list of factors, which have their halves in the opposite order. -/
def swapped (w : ℕ → ℕ) (x : ℕ) : ℕ := synth_twin (w (2 * x + 1)) (w (2 * x))

/-- The part of a dot product that depends only on its `k` twins of words. -/
def blanks (B : ℕ) (v : ℕ → ℕ) (k : ℕ) : ℕ :=
  ∑ n ∈ range k, synth_blank B (synth_lift B (twins v n))

/-- What we subtract from the `blanks` of the words `v`: their crosses with the factors `w`, and the
spares of those. -/
def crosses (B : ℕ) (v w : ℕ → ℕ) (k : ℕ) : ℕ :=
  ∑ n ∈ range k, synth_cross (synth_lift B (twins v n) - swapped w n) +
    ∑ n ∈ range k, synth_spare B (swapped w n)

/-- The first `k` items of `A` are those of `F`, read from the end. -/
def Reverses (k : ℕ) (A F : ℕ → ℕ) : Prop := ∀ n x, n + x + 1 = k → A n = F x

variable {B x y f g k d : ℕ} {a e : ℝ} {v w A F : ℕ → ℕ} {c : ℕ → ℝ}

/-! ### The checker's loops run backwards -/

theorem Reverses.sum_eq (h : Reverses k A F) : ∑ n ∈ range k, A n = ∑ x ∈ range k, F x :=
  (sum_congr rfl fun _ _ => h _ _ (by grind)).trans (sum_range_reflect ..)

theorem blanks_eq (hA : Reverses k A (synth_lift B <| twins v ·)) :
    ∑ n ∈ range k, synth_blank B (A n) = blanks B v k :=
  Reverses.sum_eq fun n x h => congrArg _ (hA n x h)

theorem crosses_eq (hA : Reverses k A (synth_lift B <| twins v ·)) (hF : Reverses k F (swapped w)) :
    ∑ n ∈ range k, synth_cross (A n - F n) + ∑ n ∈ range k, synth_spare B (F n) = crosses B v w k :=
  congrArg₂ _ (Reverses.sum_eq fun n x h => by simp only [hA n x h, hF n x h])
    (Reverses.sum_eq fun n x h => congrArg _ (hF n x h))

/-! ### Factors -/

/-- Rounding keeps a factor between `-1` and `1`, since both ends are exact. -/
theorem isFactor_factor (h : |a| ≤ 1) : IsFactor synth_coarse (synth_factor a) a 0.51 := by
  have near := abs_le.1 (isWord_of_small (a := a / 16) (by grind)).near
  --> near : -0.51 ≤ bits (synth_word (a / 16)) - 2 ^ 31 * (a / 16) ∧ bits (synth_word (a / 16)) - 2 ^ 31 * (a / 16) ≤ 0.51
  rw [synth_factor, synth_coarse, synth_nil]
  --> ⊢ IsFactor 134217728 (synth_word (a / 16) + 134217728 - 2147483648) a 0.51
  generalize synth_word (a / 16) = x at *
  --> x : ℕ;  near : -0.51 ≤ bits x - 2 ^ 31 * (a / 16) ∧ bits x - 2 ^ 31 * (a / 16) ≤ 0.51
  --> ⊢ IsFactor 134217728 (x + 134217728 - 2147483648) a 0.51
  have : 0x77FFFFFF < x ∧ x < 0x88000001 := by rify; /-> ⊢ 2013265919 < ↑x ∧ ↑x < 2281701377 -/ grind [bits]
  obtain ⟨y, rfl⟩ := Nat.exists_eq_add_of_le (show 0x78000000 ≤ x by omega)
  --> y : ℕ
  --> near : -0.51 ≤ bits (2013265920 + y) - 2 ^ 31 * (a / 16) ∧ bits (2013265920 + y) - 2 ^ 31 * (a / 16) ≤ 0.51
  --> this : 2013265919 < 2013265920 + y ∧ 2013265920 + y < 2281701377
  --> ⊢ IsFactor 134217728 (2013265920 + y + 134217728 - 2147483648) a 0.51
  rw [show _ - 0x80000000 = y by lia]
  --> ⊢ IsFactor 134217728 y a 0.51
  exact ⟨by lia, by push_cast [bits] at near ⊢; /-> near : -0.51 ≤ 2013265920 + ↑y - 2 ^ 31 - 2 ^ 31 * (a / 16) ∧ 2013265920 + ↑y - 2 ^ 31 - 2 ^ 31 * (a / 16) ≤ 0.51  ⊢ |↑y - 134217728 - 134217728 * a| ≤ 0.51 -/ grind⟩

/-- A factor that comes from an inexact quotient must be cut off at `± 1`, which doesn't increase
its error. -/
theorem isFactor_clip (hd : 0 < d) (ha : |a| ≤ 1) (h : |(x - y) / d - 2 ^ 30 * a| ≤ e - 1 / 2) :
    IsFactor synth_fine (min (synth_round x y d - synth_fine) (2 * synth_fine)) a e := by
  have := synth_round_spec x y hd
  --> this : (↑x - ↑y) / ↑d - 1 / 2 ≤ bits (synth_round x y d) ∧ bits (synth_round x y d) ≤ max (-2 ^ 31) ((↑x - ↑y) / ↑d + 1 / 2)
  generalize (x - y : ℝ) / d = b at *
  --> b : ℝ;  h : |b - 2 ^ 30 * a| ≤ e - 1 / 2
  --> this : b - 1 / 2 ≤ bits (synth_round x y d) ∧ bits (synth_round x y d) ≤ max (-2 ^ 31) (b + 1 / 2)
  exact ⟨min_le_right .., by push_cast [bits, cast_tsub, synth_fine] at this ⊢; /-> this : b - 1 / 2 ≤ ↑(synth_round x y d) - 2 ^ 31 ∧ ↑(synth_round x y d) - 2 ^ 31 ≤ max (-2 ^ 31) (b + 1 / 2)  ⊢ |min (max (↑(synth_round x y d) - 1073741824) 0) 2147483648 - 1073741824 - 1073741824 * a| ≤ e -/ grind⟩

/-! ### The trick -/

/-- If the words leave room for the factors, then one subtraction serves both halves. -/
theorem cross_spec (hx : |bits x| + B < 2 ^ 31) (hy : |bits y| + B < 2 ^ 31) (hf : f ≤ 2 * B)
    (hg : g ≤ 2 * B) :
    letI z := synth_cross (synth_lift B (synth_twin x y) - synth_twin g f)
    z ≤ 0x20000000000000 ∧ ((x + B - g) * (y + B - f) / 2048 - z : ℝ) ∈ Set.Icc 0 1 := by
  have half {x f} (hx : |bits x| + B < 2 ^ 31) (hf : f ≤ 2 * B) : ∃ a < 2 ^ 32, x + B = a + f := by
    have : B ≤ x ∧ x + B < 2 ^ 32 := by rify; /-> ⊢ ↑B ≤ ↑x ∧ ↑x + ↑B < 2 ^ 32 -/ grind [bits]
    exact ⟨x + B - f, by omega⟩
  obtain ⟨⟨a, ha, low⟩, b, hb, high⟩ := And.intro (half hx hg) (half hy hf)
  --> a : ℕ;  ha : a < 2 ^ 32;  low : x + B = a + g;  b : ℕ;  hb : b < 2 ^ 32;  high : y + B = b + f
  rw [show synth_lift B _ - _ = synth_twin a b by simp only [synth_lift, synth_twin]; /-> ⊢ x + 4294967296 * y + (B + 4294967296 * B) - (g + 4294967296 * f) = a + 4294967296 * b -/ omega]
  --> ⊢ synth_cross (synth_twin a b) ≤ 9007199254740992 ∧ … - ↑(synth_cross (synth_twin a b)) ∈ Set.Icc 0 1
  simp only [synth_cross, twin_halves ha]
  --> ⊢ a * b / 2048 ≤ 9007199254740992 ∧ (↑x + ↑B - ↑g) * (↑y + ↑B - ↑f) / 2048 - ↑(a * b / 2048) ∈ Set.Icc 0 1
  have floor := div_bounds (a * b) (d := 2048) (by simp)
  --> floor : ↑2048 * ↑(a * b / 2048) ≤ ↑(a * b) ∧ ↑(a * b) < ↑2048 * (↑(a * b / 2048) + 1)
  refine ⟨by grw [ha, hb]; simp, ?_⟩
  --> ⊢ (↑x + ↑B - ↑g) * (↑y + ↑B - ↑f) / 2048 - ↑(a * b / 2048) ∈ Set.Icc 0 1
  push_cast [← Nat.cast_inj (R := ℝ)] at low high floor
  --> low : ↑x + ↑B = ↑a + ↑g;  high : ↑y + ↑B = ↑b + ↑f
  --> floor : 2048 * ↑(a * b / 2048) ≤ ↑a * ↑b ∧ ↑a * ↑b < 2048 * (↑(a * b / 2048) + 1)
  rw [low, high]
  --> ⊢ (↑a + ↑g - ↑g) * (↑b + ↑f - ↑f) / 2048 - ↑(a * b / 2048) ∈ Set.Icc 0 1
  constructor <;> linarith

/-- **Winograd's dot product** of `k` twins of the words `v` with the factors `c`, which `w` gives
within `e` units. The words must leave room for the unit `B`. -/
theorem winograd (hv : ∀ n < 2 * k, |bits (v n)| + B < 2 ^ 31)
    (hw : ∀ n < 2 * k, IsFactor B (w n) (c n) e) :
    |2048 * (blanks B v k - crosses B v w k) - B * ∑ n ∈ range (2 * k), bits (v n) * c n| ≤
      e * ∑ n ∈ range (2 * k), |bits (v n)| + 4096 * k := by
  induction k with
  --> hv : ∀ n < 2 * 0, |bits (v n)| + ↑B < 2 ^ 31;  hw : ∀ n < 2 * 0, IsFactor B (w n) (c n) e
  --> ⊢ |2048 * (↑(blanks B v 0) - ↑(crosses B v w 0)) - ↑B * ∑ n ∈ range (2 * 0), bits (v n) * c n| ≤ e * ∑ n ∈ range (2 * 0), |bits (v n)| + 4096 * ↑0
  | zero => simp [blanks, crosses]
  | succ k ih =>
    --> ih : (∀ n < 2 * k, |bits (v n)| + ↑B < 2 ^ 31) → (∀ n < 2 * k, IsFactor B (w n) (c n) e) → |2048 * (↑(blanks B v k) - ↑(crosses B v w k)) - ↑B * ∑ n ∈ range (2 * k), bits (v n) * c n| ≤ e * ∑ n ∈ range (2 * k), |bits (v n)| + 4096 * ↑k
    --> hv : ∀ n < 2 * (k + 1), |bits (v n)| + ↑B < 2 ^ 31;  hw : ∀ n < 2 * (k + 1), IsFactor B (w n) (c n) e
    --> ⊢ |2048 * (↑(blanks B v (k + 1)) - ↑(crosses B v w (k + 1))) - ↑B * ∑ n ∈ range (2 * (k + 1)), bits (v n) * c n| ≤ e * ∑ n ∈ range (2 * (k + 1)), |bits (v n)| + 4096 * ↑(k + 1)
    have earlier := ih (fun n _ => hv n (by omega)) fun n _ => hw n (by omega)
    --> earlier : |2048 * (↑(blanks B v k) - ↑(crosses B v w k)) - ↑B * ∑ n ∈ range (2 * k), bits (v n) * c n| ≤ e * ∑ n ∈ range (2 * k), |bits (v n)| + 4096 * ↑k
    obtain ⟨h₀, h₁⟩ : 2 * k < 2 * (k + 1) ∧ 2 * k + 1 < 2 * (k + 1) := by omega
    have room : |bits synth_nil| + B < 2 ^ 31 := (hv _ h₀).trans_le' (by simp)
    -- The blank is a cross whose factors vanish, and the spare has one whose words do.
    have blank := (cross_spec (f := B) (g := B) (hv _ h₀) (hv _ h₁) (by omega) (by omega)).2
    --> blank : (↑(v (2 * k)) + ↑B - ↑B) * (↑(v (2 * k + 1)) + ↑B - ↑B) / 2048 - ↑(synth_cross (synth_lift B (synth_twin (v (2 * k)) (v (2 * k + 1))) - synth_twin B B)) ∈ Set.Icc 0 1
    have cross := (cross_spec (hv _ h₀) (hv _ h₁) (hw _ h₀).le (hw _ h₁).le).2
    --> cross : (↑(v (2 * k)) + ↑B - ↑(w (2 * k + 1))) * (↑(v (2 * k + 1)) + ↑B - ↑(w (2 * k))) / 2048 - ↑(synth_cross (synth_lift B (synth_twin (v (2 * k)) (v (2 * k + 1))) - synth_twin (w (2 * k + 1)) (w (2 * k)))) ∈ Set.Icc 0 1
    obtain ⟨small, spare⟩ := cross_spec room room (hw _ h₀).le (hw _ h₁).le
    --> small : synth_cross (synth_lift B (synth_twin synth_nil synth_nil) - synth_twin (w (2 * k + 1)) (w (2 * k))) ≤ 9007199254740992
    --> spare : (↑synth_nil + ↑B - ↑(w (2 * k + 1))) * (↑synth_nil + ↑B - ↑(w (2 * k))) / 2048 - ↑(synth_cross (synth_lift B (synth_twin synth_nil synth_nil) - synth_twin (w (2 * k + 1)) (w (2 * k)))) ∈ Set.Icc 0 1
    have slip {n} (hn) := abs_le.1 (abs_mul_le (hw n hn).near (le_refl |bits (v n)|))
    --> slip : ∀ {n : ℕ}, n < 2 * (k + 1) → -(e * |bits (v n)|) ≤ (↑(w n) - ↑B - ↑B * c n) * bits (v n) ∧ (↑(w n) - ↑B - ↑B * c n) * bits (v n) ≤ e * |bits (v n)|
    simp only [blanks, crosses, mul_add_one 2, sum_range_succ, Nat.cast_add, synth_blank,
      synth_lower, synth_spare, twins, swapped, Nat.cast_sub small, abs_le, Set.mem_Icc, bits,
      show (synth_nil : ℝ) = 2 ^ 31 by norm_num [synth_nil], Nat.cast_ofNat,
      Nat.cast_one] at earlier blank cross spare slip ⊢
    --> blank : 0 ≤ … ∧ (↑(v (2 * k)) + ↑B - ↑B) * (↑(v (2 * k + 1)) + ↑B - ↑B) / 2048 - ↑(synth_cross (synth_lift B (synth_twin (v (2 * k)) (v (2 * k + 1))) - synth_twin B B)) ≤ 1
    --> cross : 0 ≤ … ∧ (↑(v (2 * k)) + ↑B - ↑(w (2 * k + 1))) * (↑(v (2 * k + 1)) + ↑B - ↑(w (2 * k))) / 2048 - ↑(synth_cross (synth_lift B (synth_twin (v (2 * k)) (v (2 * k + 1))) - synth_twin (w (2 * k + 1)) (w (2 * k)))) ≤ 1
    --> spare : 0 ≤ (2 ^ 31 + ↑B - ↑(w (2 * k + 1))) * (2 ^ 31 + ↑B - ↑(w (2 * k))) / 2048 - … ∧ (2 ^ 31 + ↑B - ↑(w (2 * k + 1))) * (2 ^ 31 + ↑B - ↑(w (2 * k))) / 2048 - ↑(synth_cross (synth_lift B (synth_twin synth_nil synth_nil) - synth_twin (w (2 * k + 1)) (w (2 * k)))) ≤ 1
    --> slip : ∀ {n : ℕ}, n < 2 * k + 2 → -(e * |↑(v n) - 2 ^ 31|) ≤ (↑(w n) - ↑B - ↑B * c n) * (↑(v n) - 2 ^ 31) ∧ (↑(w n) - ↑B - ↑B * c n) * (↑(v n) - 2 ^ 31) ≤ e * |↑(v n) - 2 ^ 31|
    --> ⊢ (long)
    constructor <;> linarith [slip h₀, slip h₁]

/-- The word for one of Winograd's products, or for a sum of them, from the `blanks` `x` and the
`crosses` `y`. -/
theorem isWord_dot (hB : 0 < B ∧ 2048 ∣ B) (h : |2048 * (x - y) - B * a| ≤ B * (e - 1 / 2))
    (small : |a| + e ≤ 2.1e9) : IsWord (synth_dot_word B x y) a e := by
  obtain ⟨pos, d, rfl⟩ := hB
  --> d : ℕ;  h : |2048 * (↑x - ↑y) - ↑(2048 * d) * a| ≤ ↑(2048 * d) * (e - 1 / 2);  pos : 0 < 2048 * d
  --> ⊢ IsWord (synth_dot_word (2048 * d) x y) a e
  have hd : 0 < d := by omega
  have near : |(x - y) / d - a| ≤ e - 1 / 2 := by
    rw [abs_le, le_sub_iff_add_le, sub_le_iff_le_add, le_div_iff₀ (by simpa),
      div_le_iff₀ (by simpa)]
    --> ⊢ (-(e - 1 / 2) + a) * ↑d ≤ ↑x - ↑y ∧ ↑x - ↑y ≤ (e - 1 / 2 + a) * ↑d
    push_cast [abs_le] at h
    --> h : -(2048 * ↑d * (e - 1 / 2)) ≤ 2048 * (↑x - ↑y) - 2048 * ↑d * a ∧ 2048 * (↑x - ↑y) - 2048 * ↑d * a ≤ 2048 * ↑d * (e - 1 / 2)
    constructor <;> linarith
  rw [synth_dot_word, Nat.mul_div_cancel_left _ (by simp)]
  --> ⊢ IsWord (synth_round x y d) a e
  exact (isWord_round hd (by linarith [abs_sub_abs_le_abs_sub ((x - y : ℝ) / d) a])).mono
    (by linarith)

end Jellium.Sharp.Synth

end

end Jellium.Upper.Sharp.Synthesis.Cross

section Jellium.Upper.Sharp.Synthesis.Strand

/-!
# Strands

All three angular sums have the same form. A list of numbers is multiplied by a list of factors, and
we add the terms with even indices, or those with odd ones. The numbers are real in the first sum,
and complex in the others. The checker follows a recipe that tells it where the two lists are.

A *strand* stores a list in two *lines*, first its even items and then its odd ones. Each line has
`fours` twins. A *lane* is one half of a twin. The factors have 27 binary places, so that each errs
by less than `3.8e-9`.

## Main statements

* `isWord_lineSum` and `isTwin_listSum`: the errors of a real and of a complex sum.
* `Stores.follow_eq`: the checker's loop is that complex sum.
* `two_digits` and `count_ended`: how an entry of a flat table recovers its indices.
-/

open Finset Numerics Jellium.Sharp.Sea

noncomputable section

namespace Jellium.Sharp.Synth

/-- The indices below `N` that have the parity `a`. -/
def alternate (N a : ℕ) : Finset ℕ := {i ∈ range N | i % 2 = a}

/-- Strand `σ` of the table `T` has the items `w`, at least below `N`. The strands begin at twin
number `start`. -/
def Stores (T : ℕ → ℕ) (start fours σ : ℕ) (w : ℕ → ℕ) (N : ℕ) : Prop :=
  ∀ a < 2, ∀ n, 2 * n + a < N → T (2 * (start + synth_line fours σ a) + n) = w (2 * n + a)

variable {a b n N o x y m σ τ start first fours count skip : ℕ} {T A B w : ℕ → ℕ} {c : ℕ → ℝ}
  {r t e e' : ℝ} {z : ℂ} {M : Type} [AddCommMonoid M]

/-! ### Sums over lists -/

theorem sum_alternate (N : ℕ) (F : ℕ → ℕ → M) :
    ∑ a ∈ range 2, ∑ i ∈ alternate N a, F a i = ∑ i ∈ range N, F (i % 2) i := by
  simp only [alternate, sum_filter, sum_comm (s := range 2), sum_ite_eq, mem_range,
    Nat.mod_lt _ two_pos, ite_true]

/-- We may skip some terms that vanish. -/
theorem sum_skip {F : ℕ → M} (h : ∀ i < m, F i = 0) (N : ℕ) :
    ∑ i ∈ range (N - m), F (m + i) = ∑ i ∈ range N, F i := by
  rw [← sum_Ico_eq_sum_range]
  --> ⊢ ∑ k ∈ Ico m N, F k = ∑ i ∈ range N, F i
  exact sum_subset (by grind) fun i _ _ => h i (by grind)

/-- A sum over lists that follow one another. -/
theorem sum_range_sum (size : ℕ → ℕ) (F : ℕ → M) (N : ℕ) :
    ∑ j ∈ range (∑ b ∈ range N, size b), F j =
      ∑ b ∈ range N, ∑ i ∈ range (size b), F (∑ e ∈ range b, size e + i) := by
  induction N with
  | zero => rfl
  | succ N ih => rw [sum_range_succ, sum_range_add, ih, sum_range_succ]

theorem sum_range_blocks (F : ℕ → M) (n N : ℕ) :
    ∑ i ∈ range (n * N), F i = ∑ x ∈ range N, ∑ a ∈ range n, F (n * x + a) := by
  simpa [mul_comm] using sum_range_sum (fun _ => n) F N

/-- A sum in the order of a strand. -/
theorem sum_range_strand (F : ℕ → M) (n : ℕ) :
    ∑ i ∈ range (4 * n), F i = ∑ a ∈ range 2, ∑ x ∈ range (2 * n), F (2 * x + a) := by
  rw [show 4 * n = 2 * (2 * n) by omega, sum_range_blocks, sum_comm]

/-! ### Places in a flat table -/

/-- Division with remainder recovers two indices from their place in a flat table. -/
theorem two_digits (h : b < n) (a : ℕ) : (a * n + b) / n = a ∧ (a * n + b) % n = b :=
  (Nat.div_mod_unique (by omega)).2 ⟨by ring, h⟩

theorem two_digits_lt (ha : a < N) (h : b < n) : a * n + b < N * n := by
  linarith [Nat.mul_le_mul_right n (Nat.add_one_le_of_lt ha)]

theorem sum_add_le_sum (h : o < N) : ∑ i ∈ range o, w i + w o ≤ ∑ i ∈ range N, w i :=
  (sum_range_succ ..).ge.trans (sum_le_sum_of_subset (range_mono h))

/-- If some lists follow one another, we find the owner of a place by counting those that have
ended. -/
theorem count_ended {size start : ℕ → ℕ} (h : ∀ e, start e = ∑ i ∈ range e, size i) (ho : o ≤ N)
    (hx : x < size o) : (∑ e ∈ range N, if start (e + 1) ≤ start o + x then 1 else 0) = o := by
  have mono {a b} (le : a ≤ b) : start a ≤ start b := by
    simpa only [h] using sum_le_sum_of_subset (range_mono le)
  have next : start (o + 1) = start o + size o := by simp only [h, sum_range_succ]
  rw [← card_filter, ← card_range o]
  --> ⊢ #({i ∈ range N | start (i + 1) ≤ start #(range o) + x}) = #(range o)
  congr 1; ext e
  --> e : ℕ  ⊢ e ∈ {i ∈ range N | start (i + 1) ≤ start #(range o) + x} ↔ e ∈ range o
  have := @mono (e + 1) o
  --> this : e + 1 ≤ o → start (e + 1) ≤ start o
  have := @mono (o + 1) (e + 1)
  --> this : o + 1 ≤ e + 1 → start (o + 1) ≤ start (e + 1)
  simp only [mem_filter, mem_range, card_range]
  --> ⊢ e < N ∧ start (e + 1) ≤ start o + x ↔ e < o
  omega

theorem count_le {p : ℕ → Prop} [DecidablePred p] : (∑ i ∈ range N, if p i then 1 else 0) ≤ N :=
  (card_filter ..).ge.trans ((card_filter_le ..).trans (card_range N).le)

/-- Each item knows its strand and its index. -/
theorem strand_index (hσ : σ < count) (ha : a < 2) (hn : n < 2 * fours) :
    letI q := 2 * synth_line fours σ a + n
    q / 2 < synth_line fours count 0 ∧ synth_strand fours q = σ ∧
    synth_index fours q = 2 * n + a := by
  rw [show 2 * synth_line fours σ a = (σ * 2 + a) * (2 * fours) by rw [synth_line]; /-> ⊢ 2 * ((2 * σ + a) * fours) = (σ * 2 + a) * (2 * fours) -/ ring]
  --> ⊢ ((σ * 2 + a) * (2 * fours) + n) / 2 < synth_line fours count 0 ∧ synth_strand fours ((σ * 2 + a) * (2 * fours) + n) = σ ∧ synth_index fours ((σ * 2 + a) * (2 * fours) + n) = 2 * n + a
  simp only [synth_strand, synth_index, synth_line, two_digits hn, two_digits ha, and_true]
  --> ⊢ ((σ * 2 + a) * (2 * fours) + n) / 2 < (2 * count + 0) * fours
  exact Nat.div_lt_of_lt_mul ((two_digits_lt (two_digits_lt hσ ha) hn).trans_eq (by ring))

theorem synth_line_add :
    synth_line fours τ 0 + synth_line fours σ a = synth_line fours (τ + σ) a := by
  simp only [synth_line]; /-> ⊢ (2 * τ + 0) * fours + (2 * σ + a) * fours = (2 * (τ + σ) + a) * fours -/ ring

/-- The three parts of a recipe don't overlap. -/
theorem recipe_fields (h : count < 256 ∧ x < 2 ^ 24) (y : ℕ) :
    letI r := synth_recipe count x y
    synth_count r = count ∧ synth_last_factor r = x ∧ synth_last_twin r = y := by
  simp only [synth_count, synth_last_factor, synth_last_twin, synth_recipe]
  --> ⊢ (count + 256 * x + 4294967296 * y) % 256 = count ∧ (count + 256 * x + 4294967296 * y) / 256 % 16777216 = x ∧ (count + 256 * x + 4294967296 * y) / 4294967296 = y
  and_intros <;> omega

theorem synth_line_le (h : a < 2 ∧ m < 256 ∧ fours ≤ 64) : synth_line fours m a ≤ 512 * 64 :=
  Nat.mul_le_mul (by omega) h.2.2

/-! ### Sums of words -/

/-- The word for Winograd's sum of the words `w` times the factors `c`. It runs over the `N` twins
of a line, of which we `skip` the first. -/
def lineSum (w : ℕ → ℕ) (c : ℕ → ℝ) (skip N : ℕ) : ℕ :=
  synth_dot_word synth_coarse (blanks synth_coarse (w <| 2 * skip + ·) (N - skip))
    (crosses synth_coarse (w <| 2 * skip + ·) (synth_factor <| c <| 2 * skip + ·) (N - skip))

/-- **The sum of a line.** Only the rounding of its factors adds up, and in proportion to the
words. -/
theorem isWord_lineSum (short : N ≤ 64) (mass : ∑ n ∈ range (2 * N), |bits (w n)| ≤ r)
    (fits : r ≤ 2.01e9) (hc : ∀ n, |c n| ≤ 1) (low : ∀ n < 2 * skip, c n = 0) :
    IsWord (lineSum w c skip N) (∑ n ∈ range (2 * N), bits (w n) * c n) (0.502 + 3.8e-9 * r) := by
  have part : ∑ n ∈ range (2 * (N - skip)), |bits (w (2 * skip + n))| ≤ r := by
    rw [Nat.mul_sub, ← sum_Ico_eq_sum_range (|bits <| w ·|)]
    --> ⊢ ∑ k ∈ Ico (2 * skip) (2 * N), |bits (w k)| ≤ r
    exact mass.trans' (sum_le_sum_of_subset_of_nonneg (by grind) (by simp))
  rw [← sum_skip fun n hn => mul_eq_zero_of_right _ (low n hn), ← Nat.mul_sub]
  --> ⊢ IsWord (lineSum w c skip N) (∑ i ∈ range (2 * (N - skip)), bits (w (2 * skip + i)) * c (2 * skip + i)) (0.502 + 38e-10 * r)
  refine isWord_dot (by decide)
    ((winograd (fun n hn => ?_) fun _ _ => isFactor_factor (hc _)).trans ?_) ?_
  --> n : ℕ;  hn : n < 2 * (N - skip)  ⊢ |bits (w (2 * skip + n))| + ↑synth_coarse < 2 ^ 31
  · grw [(single_le_sum (by simp) (mem_range.2 hn)).trans part, fits]; /-> ⊢ 201e7 + ↑synth_coarse < 2 ^ 31 -/ norm_num [synth_coarse]
  --> ⊢ 0.51 * ∑ n ∈ range (2 * (N - skip)), |bits (w (2 * skip + n))| + 4096 * ↑(N - skip) ≤ ↑synth_coarse * (0.502 + 38e-10 * r - 1 / 2)
  · have : 0 ≤ r := part.trans' (by positivity)
    grw [part, N.sub_le, short]
    --> ⊢ 0.51 * r + 4096 * ↑64 ≤ ↑synth_coarse * (0.502 + 38e-10 * r - 1 / 2)
    push_cast [synth_coarse]
    --> ⊢ 0.51 * r + 4096 * 64 ≤ 134217728 * (0.502 + 38e-10 * r - 1 / 2)
    linarith
  --> ⊢ |∑ i ∈ range (2 * (N - skip)), bits (w (2 * skip + i)) * c (2 * skip + i)| + (0.502 + 38e-10 * r) ≤ 21e8
  · grw [abs_sum_mul_le fun _ _ => hc _, part, fits]; /-> ⊢ 201e7 + (0.502 + 38e-10 * 201e7) ≤ 21e8 -/ norm_num

/-! ### Sums of twins -/

/-- The complex number whose real part is lane 0, and whose imaginary part is lane 1. -/
@[simps] def ofLanes (F : ℕ → ℝ) : ℂ := ⟨F 0, F 1⟩

/-- The complex number that a twin stands for, in units of its last bit. -/
def twinBits (x : ℕ) : ℂ := ofLanes (bits <| sea_half x ·)

/-- The twin `x` is within `e` of the complex number `z`, in units of its last bit. -/
structure IsTwin (x : ℕ) (z : ℂ) (e : ℝ) : Prop where
  lt : x < 2 ^ 64
  near : ‖twinBits x - z‖ ≤ e

/-- The sum of the twins `T` times the factors `F`, over a set of `n` indices. -/
def twinSum (T F : ℕ → ℕ) (s : Finset ℕ) (n : ℕ) : ℕ :=
  letI lane (h) := synth_total n (∑ i ∈ s, sea_half (T i) h * F i) (∑ i ∈ s, sea_half (T i) h)
    (∑ i ∈ s, F i)
  synth_twin (lane 0) (lane 1)

/-- The twin for the sum of the twins `w` times the factors `c`, over the indices from `m` to
`N - 1` that have the parity `a`. -/
def listSum (w : ℕ → ℕ) (c : ℕ → ℝ) (m a N : ℕ) : ℕ :=
  letI s := {i ∈ alternate N a | m ≤ i}
  twinSum w (synth_factor <| c ·) s #s

/-- The checker tells the small counts apart, so that its fast copy can unroll their loops. -/
def byCases (F : ℕ → ℕ) (count : ℕ) : ℕ :=
  letI four (n) := if count < n + 2 then if count = n then F n else F (n + 1)
    else if count = n + 2 then F (n + 2) else F (n + 3)
  if count < 4 then four 0 else if count < 8 then four 4 else if count < 12 then four 8
  else if count < 16 then four 12 else F count

/-- The checker's sum of products, which reads every second twin of `A` from `p` down, and the
factors of `B` from `q` down. Its last argument is the number of terms. -/
def readBack (A B : ℕ → ℕ) (p q : ℕ) : ℕ → ℕ :=
  byCases fun n => twinSum (fun k => A (p - 2 * k)) (fun k => B (q - k)) (range n) n

/-- The checker's sum for a recipe, with the twins `A` and the factors `B`. The latter begin with
twin number `first`. -/
def follow (A B : ℕ → ℕ) (first recipe : ℕ) : ℕ :=
  readBack A B (synth_last_twin recipe) (2 * first + synth_last_factor recipe) (synth_count recipe)

theorem byCases_eq (F : ℕ → ℕ) : byCases F count = F count := by
  simp only [byCases, ← apply_ite F]
  exact congrArg F (by split_ifs <;> omega)

/-- A recipe leads the checker to the right twins and factors. -/
theorem Stores.follow_eq (hB : Stores B first fours m (synth_factor <| c ·) N)
    (hA : ∀ i < N, m ≤ i → A (start + i) = w i) (h : N ≤ 256 ∧ a < 2 ∧ m < 256 ∧ fours ≤ 64) :
    follow A B first (synth_list_recipe start fours m a N) = listSum w c m a N := by
  have := synth_line_le h.2
  --> this : synth_line fours m a ≤ 512 * 64
  simp (disch := omega) only [follow, readBack, byCases_eq, synth_list_recipe, recipe_fields]
  --> ⊢ twinSum (fun k => A (start + (2 * ((N + 1 - a) / 2 - 1) + a) - 2 * k)) (fun k => B (2 * first + (2 * synth_line fours m a + ((N + 1 - a) / 2 - 1)) - k)) (range ((N + 1 - a) / 2 - (m + 1 - a) / 2)) ((N + 1 - a) / 2 - (m + 1 - a) / 2) = listSum w c m a N
  generalize e : (N + 1 - a) / 2 = n
  -- Counting down from the end of the list visits each index of our parity once.
  --> n : ℕ;  e : (N + 1 - a) / 2 = n
  --> ⊢ twinSum (fun k => A (start + (2 * (n - 1) + a) - 2 * k)) (fun k => B (2 * first + (2 * synth_line fours m a + (n - 1)) - k)) (range (n - (m + 1 - a) / 2)) (n - (m + 1 - a) / 2) = listSum w c m a N
  have visit (G : ℕ → ℕ → ℕ) :
      ∑ k ∈ range (n - (m + 1 - a) / 2), G (A (start + (2 * (n - 1) + a) - 2 * k))
          (B (2 * first + (2 * synth_line fours m a + (n - 1)) - k)) =
        ∑ i ∈ alternate N a with m ≤ i, G (w i) (synth_factor (c i)) := by
    refine sum_nbij' (fun k => 2 * (n - 1 - k) + a) (n - 1 - · / 2) ?_ ?_ ?_ ?_ ?_ <;>
      simp only [alternate, mem_filter, mem_range] <;> intro k hk
    --> k : ℕ;  hk : k < n - (m + 1 - a) / 2
    --> ⊢ (2 * (n - 1 - k) + a < N ∧ (2 * (n - 1 - k) + a) % 2 = a) ∧ m ≤ 2 * (n - 1 - k) + a
    any_goals omega
    --> k : ℕ;  hk : k < n - (m + 1 - a) / 2
    --> ⊢ … = G (w (2 * (n - 1 - k) + a)) (synth_factor (c (2 * (n - 1 - k) + a)))
    exact congrArg₂ G ((congrArg A (by omega)).trans (hA _ (by omega) (by omega)))
      ((congrArg B (by omega)).trans (hB a h.2.1 _ (by omega)))
  simp only [listSum, twinSum, card_eq_sum_ones, ← visit fun _ _ => 1, visit fun _ f => f,
    fun h => visit (sea_half · h * ·), fun h => visit fun x _ => sea_half x h]
  simp

/-- The roundings of the two lanes are at right angles. -/
theorem IsWord.twin (re : IsWord x r (0.502 + e)) (im : IsWord y t (0.502 + e'))
    (h : 0 ≤ e := by positivity) (h' : 0 ≤ e' := by positivity) :
    IsTwin (synth_twin x y) ⟨r, t⟩ (0.72 + (e + e')) := by
  refine ⟨by have := re.lt; have := im.lt; rw [synth_twin]; omega, ?_⟩
  --> ⊢ ‖twinBits (synth_twin x y) - { re := r, im := t }‖ ≤ 0.72 + (e + e')
  rw [Complex.norm_eq_sqrt_sq_add_sq, Real.sqrt_le_left (by positivity), ← sq_abs,
    ← sq_abs (Complex.im _)]
  --> ⊢ |(twinBits (synth_twin x y) - { re := r, im := t }).re| ^ 2 + |(twinBits (synth_twin x y) - { re := r, im := t }).im| ^ 2 ≤ (0.72 + (e + e')) ^ 2
  simp only [twinBits, Complex.sub_re, Complex.sub_im, ofLanes_re, ofLanes_im, sea_half,
    twin_halves re.lt, Nat.reduceMod, Nat.reduceEqDiff, reduceIte]
  --> ⊢ |bits x - r| ^ 2 + |bits y - t| ^ 2 ≤ (0.72 + (e + e')) ^ 2
  grw [re.near, im.near]
  --> ⊢ (0.502 + e) ^ 2 + (0.502 + e') ^ 2 ≤ (0.72 + (e + e')) ^ 2
  linarith [mul_nonneg h h']

theorem IsTwin.mono {z' : ℂ} (h : IsTwin x z e) (le : ‖z - z'‖ + e ≤ e') : IsTwin x z' e' :=
  ⟨h.lt, by linarith [norm_sub_le_norm_sub_add_norm_sub (twinBits x) z z', h.near]⟩

theorem IsTwin.norm_le (h : IsTwin x z e) : ‖twinBits x‖ ≤ ‖z‖ + e := by
  grw [← h.near, ← norm_le_insert']

/-- The sums of the words and of the factors take the offsets out of the products. -/
theorem isWord_total (s : Finset ℕ) (w F : ℕ → ℕ)
    (h : r = ∑ i ∈ s, (F i / 2 ^ 27 - 1) * bits (w i)) (small : |r| ≤ 2.1e9) :
    IsWord (synth_total #s (∑ i ∈ s, w i * F i) (∑ i ∈ s, w i) (∑ i ∈ s, F i)) r (0.502 + 0) := by
  have round {n p x f : ℕ} (same : r = p / 2 ^ 27 + 2 ^ 31 * n - x - 16 * f) :
      IsWord (synth_total n p x f) r (0.502 + 0) := by
    rw [show synth_total n p x f = synth_round (p + 2 ^ 58 * n) (2 ^ 27 * (x + 16 * f)) (2 ^ 27) by
      rewrite [synth_total, synth_round]; /-> ⊢ (p + 67108864) / 134217728 + 2147483648 * (n + 1) - x - 16 * f = (p + 2 ^ 58 * n + 2147483648 * 2 ^ 27 + 2 ^ 27 / 2 - 2 ^ 27 * (x + 16 * f)) / 2 ^ 27 -/ lia]
    --> ⊢ IsWord (synth_round (p + 2 ^ 58 * n) (2 ^ 27 * (x + 16 * f)) (2 ^ 27)) r (0.502 + 0)
    clear h
    refine (isWord_round (by simp) ?_).mono ?_ <;> push_cast <;> grind
  refine round ?_
  --> ⊢ r = ↑(∑ i ∈ s, w i * F i) / 2 ^ 27 + 2 ^ 31 * ↑(#s) - ↑(∑ i ∈ s, w i) - 16 * ↑(∑ i ∈ s, F i)
  simp only [h, card_eq_sum_ones, Nat.cast_sum, mul_sum, sum_div, ← sum_add_distrib,
    ← sum_sub_distrib]
  --> ⊢ ∑ i ∈ s, (↑(F i) / 2 ^ 27 - 1) * bits (w i) = ∑ x ∈ s, (↑(w x * F x) / 2 ^ 27 + 2 ^ 31 * ↑1 - ↑(w x) - 16 * ↑(F x))
  exact sum_congr rfl fun _ _ => by push_cast [bits]; /-> x✝¹ : ℕ;  x✝ : x✝¹ ∈ s  ⊢ (↑(F x✝¹) / 2 ^ 27 - 1) * (↑(w x✝¹) - 2 ^ 31) = ↑(w x✝¹) * ↑(F x✝¹) / 2 ^ 27 + 2 ^ 31 * 1 - ↑(w x✝¹) - 16 * ↑(F x✝¹) -/ ring

/-- **The sum of a list of twins** is rounded only once. The errors of its factors count in
proportion to the twins. -/
theorem isTwin_listSum (mass : ∑ i ∈ alternate N a, ‖twinBits (w i)‖ ≤ 2.02e9) (hc : ∀ i, |c i| ≤ 1)
    (low : ∀ i < m, c i = 0) :
    IsTwin (listSum w c m a N) (∑ i ∈ alternate N a, c i • twinBits (w i))
      (0.72 + 3.8e-9 * ∑ i ∈ alternate N a, ‖twinBits (w i)‖) := by
  rw [listSum,
    ← sum_filter_of_ne (p := (m ≤ ·)) fun i _ ne => not_lt.1 fun h => by simp [low i h] at ne]
  --> ⊢ IsTwin (twinSum w (fun x => synth_factor (c x)) ({i ∈ alternate N a | m ≤ i}) #({i ∈ alternate N a | m ≤ i})) (∑ x ∈ alternate N a with m ≤ x, c x • twinBits (w x)) …
  set s := {i ∈ alternate N a | m ≤ i}
  --> ⊢ IsTwin (twinSum w (fun x => synth_factor (c x)) s #s) (∑ x ∈ s, c x • twinBits (w x)) …
  have bound {d : ℕ → ℝ} {e : ℝ} (h : ∀ i, |d i| ≤ e) :
      ‖∑ i ∈ s, d i • twinBits (w i)‖ ≤ e * ∑ i ∈ alternate N a, ‖twinBits (w i)‖ := by
    grw [norm_sum_le, sum_le_sum_of_subset_of_nonneg (filter_subset _ _) fun _ _ _ => norm_nonneg _,
      mul_sum]
    --> ⊢ ∑ i ∈ alternate N a, ‖d i • twinBits (w i)‖ ≤ ∑ i ∈ alternate N a, e * ‖twinBits (w i)‖
    exact sum_le_sum fun i _ => by grw [norm_smul, Real.norm_eq_abs, h]
  -- We first treat the rounded factors `d` as exact.
  let d (i) : ℝ := synth_factor (c i) / 2 ^ 27 - 1
  have near (i) : |d i - c i| ≤ 3.8e-9 := by
    have := (isFactor_factor (hc i)).near; push_cast [synth_coarse] at this; /-> this : |↑(synth_factor (c i)) - 134217728 - 134217728 * c i| ≤ 0.51 -/ grind
  have small : ‖∑ i ∈ s, d i • twinBits (w i)‖ ≤ 2.1e9 :=
    (bound (e := 1.01) fun i => by grind [near i, hc i]).trans (by linarith)
  refine ((isWord_total s _ _ ?_ ((Complex.abs_re_le_norm _).trans small)).twin
    (isWord_total s _ _ ?_ ((Complex.abs_im_le_norm _).trans small))).mono ?_
  --> ⊢ (∑ i ∈ s, d i • twinBits (w i)).re = ∑ i ∈ s, (↑(synth_factor (c i)) / 2 ^ 27 - 1) * bits (sea_half (w i) 0)
  · simp only [Complex.re_sum, Complex.smul_re]; /-> ⊢ ∑ x ∈ s, d x • (twinBits (w x)).re = ∑ i ∈ s, (↑(synth_factor (c i)) / 2 ^ 27 - 1) * bits (sea_half (w i) 0) -/ rfl
  --> ⊢ (∑ i ∈ s, d i • twinBits (w i)).im = ∑ i ∈ s, (↑(synth_factor (c i)) / 2 ^ 27 - 1) * bits (sea_half (w i) 1)
  · simp only [Complex.im_sum, Complex.smul_im]; /-> ⊢ ∑ x ∈ s, d x • (twinBits (w x)).im = ∑ i ∈ s, (↑(synth_factor (c i)) / 2 ^ 27 - 1) * bits (sea_half (w i) 1) -/ rfl
  --> ⊢ ‖{ re := (∑ i ∈ s, d i • twinBits (w i)).re, im := (∑ i ∈ s, d i • twinBits (w i)).im } - ∑ x ∈ s, c x • twinBits (w x)‖ + (0.72 + (0 + 0)) ≤ 0.72 + …
  · simp only [Complex.eta, ← sum_sub_distrib, ← sub_smul]; /-> ⊢ ‖∑ x ∈ s, (d x - c x) • twinBits (w x)‖ + (0.72 + (0 + 0)) ≤ … -/ linarith [bound near]

end Jellium.Sharp.Synth

end

end Jellium.Upper.Sharp.Synthesis.Strand

section Jellium.Upper.Sharp.Synthesis.Tripolar

/-!
# Three axial functions on the sphere

In momentum space, an overlap of two dipoles is the mean of three functions with different axes: one
for each dipole, and a plane wave for their distance. If one axis points up, then the mean of three
partial waves is a short sum, whose terms have one factor for each of the other angles.

The partial wave `zonal l` is the Legendre polynomial with the mean square 1. The *height* of a
direction is the cosine of its polar angle. If the other two axes have the heights `x` and `y`, and
the relative azimuth `φ`, then the mean for the degrees `L`, `l` and `k` is

    ∑_m gaunt m l k L * S_lm(x) * S_km(y) * cos m φ.

Here `S` are Schmidt's harmonics, whose squares add up to 1 over the orders `m`.

## Main statements

* `tripolar_eq_sum_gaunt`: that formula.
* `sum_abs_angular_le`: its angular factors have moduli that add up to at most 1.
* `triple_eq_sum` and `sum_mul_tripolar`: only a few degrees `L` contribute.
-/

open MeasureTheory Real Finset Numerics Jellium.Math Jellium.Kick Jellium.Dipoles Jellium.Sharp.Sea
open Complex (I)
open scoped Shortcuts ComplexConjugate RealInnerProductSpace

noncomputable section

namespace Jellium.Sharp.Synth

/-- The mean of a product of three functions, with the axes `a`, `b` and `c`. -/
def triple (P f g : ℝ → ℂ) (a b c : Space) : ℂ := ∫ ω, P ⟪ω.1, a⟫ * (f ⟪ω.1, b⟫ * g ⟪ω.1, c⟫) ∂𝕊

/-- The mean over the sphere of three partial waves with different axes. -/
def tripolar (L l k : ℕ) : Space → Space → Space → ℂ := triple (zonal L ·) (zonal l ·) (zonal k ·)

/-- The factor of order `m`, for two axes with the heights `x` and `y` and the azimuth `φ`. -/
def angular (m l k : ℕ) (x y φ : ℝ) : ℝ := synth_harmonic m l x * synth_harmonic m k y * cos (m * φ)

/-- The direction with a given height and azimuth. -/
def toDir {x : ℝ} (h : x ∈ Set.Icc (-1) 1) (φ : ℝ) : Dir :=
  ⟨direction x φ, by simpa using norm_direction h φ⟩

/-- A direction times `(-1) ^ s`. -/
def signedDir (s : ℕ) (m : Dir) : Dir := ⟨(-1 : ℝ) ^ s • m, by simp [norm_smul]⟩

variable {P f g : ℝ → ℂ} {L l k m N : ℕ} {x y A B M : ℝ}

section

variable (a b c : Space)

theorem triple_swap : triple P f g a b c = triple f P g b a c := by
  simp only [triple, mul_left_comm]

theorem triple_comm : triple P f g a b c = triple P g f a c b := by
  simp only [triple, mul_comm (f _)]

theorem triple_map (U : Space ≃ₗᵢ[ℝ] Space) :
    triple P f g (U a) (U b) (U c) = triple P f g a b c := by
  rw [triple, ← integral_dir_comp U fun ω => P ⟪ω, U a⟫ * (f ⟪ω, U b⟫ * g ⟪ω, U c⟫)]
  --> ⊢ ∫ (n : Dir), P ⟪U ↑n, U a⟫ * (f ⟪U ↑n, U b⟫ * g ⟪U ↑n, U c⟫) ∂𝕊 = triple P f g a b c
  simp only [U.inner_map_map, triple]

/-- The mean is linear in each function. -/
theorem triple_sum {ι : Type} (s : Finset ι) (α : ι → ℂ) (F : ι → ℝ → ℂ)
    (hP : Continuous P := by fun_prop) (hF : ∀ i, Continuous (F i) := by fun_prop)
    (hg : Continuous g := by fun_prop) :
    triple P (fun x => ∑ i ∈ s, α i * F i x) g a b c = ∑ i ∈ s, α i * triple P (F i) g a b c := by
  simp only [triple, ← integral_const_mul]
  --> ⊢ ∫ (ω : Dir), P ⟪↑ω, a⟫ * ((∑ i ∈ s, α i * F i ⟪↑ω, b⟫) * g ⟪↑ω, c⟫) ∂𝕊 = ∑ i ∈ s, ∫ (a_1 : Dir), α i * (P ⟪↑a_1, a⟫ * (F i ⟪↑a_1, b⟫ * g ⟪↑a_1, c⟫)) ∂𝕊
  rw [← integral_finsetSum _ fun _ _ => integrable_dir]
  --> ⊢ … = ∫ (a_1 : Dir), ∑ i ∈ s, … ∂𝕊
  simp only [sum_mul, mul_sum, mul_assoc, mul_left_comm]

/-- The mean with two Legendre series is a double sum over their degrees. -/
theorem triple_zonalSum (hP : Continuous P) (α β : ℕ → ℂ) :
    triple P (zonalSum L α) (zonalSum N β) a b c =
      ∑ k ∈ range N, ∑ l ∈ range L, α l * β k * triple P (zonal l ·) (zonal k ·) a b c := by
  refine (triple_comm ..).trans
    ((triple_sum a c b _ β (zonal · ·)).trans (sum_congr rfl fun k _ => ?_))
  --> k : ℕ;  x✝ : k ∈ range N  ⊢ β k * triple P (fun x2 => ↑(zonal k x2)) (zonalSum L α) a c b = …
  rw [triple_comm, show triple P (zonalSum L α) _ a b c = _ from triple_sum a b c _ α (zonal · ·),
    mul_sum]
  --> ⊢ ∑ i ∈ range L, β k * (α i * triple P (fun x2 => ↑(zonal i x2)) (fun x2 => ↑(zonal k x2)) a b c) = …
  exact sum_congr rfl fun _ _ => by ring

theorem triple_neg :
    triple P f (zonal k ·) a b (-c) = (-1) ^ k * triple P f (zonal k ·) a b c := by
  simp only [triple, ← integral_const_mul, inner_neg_right, zonal_neg]
  --> ⊢ ∫ (ω : Dir), P ⟪↑ω, a⟫ * (f ⟪↑ω, b⟫ * ↑((-1) ^ k * zonal k ⟪↑ω, c⟫)) ∂𝕊 = ∫ (a_1 : Dir), (-1) ^ k * (P ⟪↑a_1, a⟫ * (f ⟪↑a_1, b⟫ * ↑(zonal k ⟪↑a_1, c⟫))) ∂𝕊
  congr! 2; push_cast; /-> x✝ : Dir  ⊢ P ⟪↑x✝, a⟫ * (f ⟪↑x✝, b⟫ * ((-1) ^ k * ↑(zonal k ⟪↑x✝, c⟫))) = (-1) ^ k * (P ⟪↑x✝, a⟫ * (f ⟪↑x✝, b⟫ * ↑(zonal k ⟪↑x✝, c⟫))) -/ ring

end

theorem inner_mem (a b : Dir) : ⟪a.1, b⟫ ∈ Set.Icc (-1) 1 :=
  abs_le.1 ((b.abs_inner_le a).trans a.norm.le)

/-- The inequality of Cauchy and Schwarz for three functions, of which the first is bounded. -/
theorem norm_triple_le (hP : ∀ x ∈ Set.Icc (-1) 1, ‖P x‖ ≤ M) (hf : NormLe heightMeasure f A)
    (hg : NormLe heightMeasure g B) (a b c : Dir) : ‖triple P f g a b c‖ ≤ M * (A * B) := by
  have hf := hf.comp b.measurePreserving_inner
  --> hf : NormLe 𝕊 (fun z => f ⟪↑b, ↑z⟫) A
  have hg := hg.comp c.measurePreserving_inner
  --> hg : NormLe 𝕊 (fun z => g ⟪↑c, ↑z⟫) B
  have : 0 ≤ M := (norm_nonneg _).trans (hP 0 (by simp))
  grw [← hf.integral_norm_mul_le hg, ← integral_const_mul]
  --> ⊢ ‖triple P f g ↑a ↑b ↑c‖ ≤ ∫ (a : Dir), M * ‖f ⟪↑b, ↑a⟫ * g ⟪↑c, ↑a⟫‖ ∂𝕊
  refine norm_integral_le_of_norm_le ((hf.integrable_mul hg).norm.const_mul M)
    (.of_forall fun ω => ?_)
  --> ω : Dir  ⊢ ‖P ⟪↑ω, ↑a⟫ * (f ⟪↑ω, ↑b⟫ * g ⟪↑ω, ↑c⟫)‖ ≤ M * ‖f ⟪↑b, ↑ω⟫ * g ⟪↑c, ↑ω⟫‖
  rw [real_inner_comm b.1, real_inner_comm c.1]
  --> ⊢ ‖P ⟪↑ω, ↑a⟫ * (f ⟪↑b, ↑ω⟫ * g ⟪↑c, ↑ω⟫)‖ ≤ M * ‖f ⟪↑b, ↑ω⟫ * g ⟪↑c, ↑ω⟫‖
  exact norm_mul_le_of_le (hP _ (inner_mem ω a)) le_rfl

/-! ### Schmidt's harmonics -/

/-- Opposite orders combine to a cosine. -/
theorem sum_orders (F : ℕ → ℂ) (φ : ℝ) (n : ℕ) :
    ∑ m ∈ Icc (-n : ℤ) n, F m.natAbs * .exp (m * I * φ) =
      ∑ m ∈ range (n + 1), F m * ((if m = 0 then 1 else 2 : ℕ) * cos (m * φ) : ℝ) := by
  induction n with
  --> ⊢ ∑ m ∈ Icc (-↑0) ↑0, … = ∑ m ∈ range (0 + 1), …
  | zero => simp
  | succ n ih =>
    --> ih : ∑ m ∈ Icc (-↑n) ↑n, F m.natAbs * Complex.exp (↑m * I * ↑φ) = ∑ m ∈ range (n + 1), F m * ↑(↑(if m = 0 then 1 else 2) * cos (↑m * φ))
    --> ⊢ ∑ m ∈ Icc (-↑(n + 1)) ↑(n + 1), … = ∑ m ∈ range (n + 1 + 1), …
    rw [sum_range_succ, ← ih,
      show Icc (-(n + 1 : ℕ) : ℤ) (n + 1 : ℕ) =
          insert (-(n + 1 : ℕ) : ℤ) (insert ((n + 1 : ℕ) : ℤ) (Icc (-n : ℤ) n)) by ext; simp; /-> a✝ : ℤ  ⊢ -1 ≤ a✝ + ↑n ∧ a✝ ≤ ↑n + 1 ↔ a✝ = -1 + -↑n ∨ a✝ = ↑n + 1 ∨ -↑n ≤ a✝ ∧ a✝ ≤ ↑n -/ omega,
      sum_insert (by simp; omega), sum_insert (by simp), Int.natAbs_neg, Int.natAbs_natCast]
    --> ⊢ F (n + 1) * Complex.exp (↑(-↑(n + 1)) * I * ↑φ) + (F (n + 1) * Complex.exp (↑↑(n + 1) * I * ↑φ) + ∑ x ∈ Icc (-↑n) ↑n, F x.natAbs * Complex.exp (↑x * I * ↑φ)) = ∑ m ∈ Icc (-↑n) ↑n, … + F (n + 1) * ↑(↑(if n + 1 = 0 then 1 else 2) * cos (↑(n + 1) * φ))
    simp [Complex.cos]; /-> ⊢ F (n + 1) * Complex.exp ((-1 + -↑n) * I * ↑φ) + (F (n + 1) * Complex.exp ((↑n + 1) * I * ↑φ) + …) = ∑ x ∈ Icc (-↑n) ↑n, F x.natAbs * Complex.exp (↑x * I * ↑φ) + F (n + 1) * (2 * ((Complex.exp ((↑n + 1) * ↑φ * I) + Complex.exp (-((↑n + 1) * ↑φ * I))) / 2)) -/ ring_nf

theorem synth_harmonic_mul (hl : m ≤ l) (hk : m ≤ k) :
    synth_harmonic m l x * synth_harmonic m k y =
      (if m = 0 then 1 else 2 : ℕ) *
        (sea_harmonic m l x * sea_harmonic m k y) / (√(2 * l + 1) * √(2 * k + 1)) := by
  simp only [synth_harmonic, hl, hk, ite_true, sqrt_div (Nat.cast_nonneg _)]
  --> ⊢ √↑(if m = 0 then 1 else 2) / √(2 * ↑l + 1) * sea_harmonic m l x * (√↑(if m = 0 then 1 else 2) / √(2 * ↑k + 1) * sea_harmonic m k y) = …
  conv_rhs => rw [← mul_self_sqrt (Nat.cast_nonneg (ite _ _ _))]
  --> ⊢ … = √↑(if m = 0 then 1 else 2) * √↑(if m = 0 then 1 else 2) * … / (√(2 * ↑l + 1) * √(2 * ↑k + 1))
  ring

theorem synth_harmonic_eq_zero (h : l < m) : synth_harmonic m l x = 0 := ite_eq_right h.not_ge

/-- The squares of Schmidt's harmonics of one degree add up to at most 1. This is the
addition theorem for two equal directions. -/
theorem sum_harmonic_sq_le (hx : x ∈ Set.Icc (-1) 1) (s : Finset ℕ) (l : ℕ) :
    ∑ m ∈ s, synth_harmonic m l x ^ 2 ≤ 1 := by
  have all := sum_conj_sphY_mul l (toDir hx 0) (toDir hx 0)
  --> all : ∑ m ∈ Icc (-↑l) ↑l, (starRingEnd ℂ) (sphY l m ↑(toDir hx 0)) * sphY l m ↑(toDir hx 0) = ↑((2 * ↑l + 1) * legendre l ⟪↑(toDir hx 0), ↑(toDir hx 0)⟫)
  have orders := sum_orders (fun m => sea_harmonic m l x * sea_harmonic m l x) 0 l
  --> orders : ∑ m ∈ Icc (-↑l) ↑l, ↑(sea_harmonic m.natAbs l x) * ↑(sea_harmonic m.natAbs l x) * Complex.exp (↑m * I * ↑0) = ∑ m ∈ range (l + 1), ↑(sea_harmonic m l x) * ↑(sea_harmonic m l x) * ↑(↑(if m = 0 then 1 else 2) * cos (↑m * 0))
  simp only [toDir, conj_sphY_mul hx, Complex.ofReal_zero, mul_zero, cos_zero] at all orders
  --> all : ∑ m ∈ Icc (-↑l) ↑l, ↑(sea_harmonic m.natAbs l x) * ↑(sea_harmonic m.natAbs l x) * Complex.exp 0 = ↑((2 * ↑l + 1) * legendre l ⟪direction x 0, direction x 0⟫)
  --> orders : ∑ x_1 ∈ Icc (-↑l) ↑l, ↑(sea_harmonic x_1.natAbs l x) * ↑(sea_harmonic x_1.natAbs l x) * Complex.exp 0 = ∑ x_1 ∈ range (l + 1), ↑(sea_harmonic x_1 l x) * ↑(sea_harmonic x_1 l x) * ↑(↑(if x_1 = 0 then 1 else 2) * 1)
  rw [all] at orders
  --> orders : ↑((2 * ↑l + 1) * legendre l ⟪direction x 0, direction x 0⟫) = …
  norm_cast at orders
  --> orders : ↑(2 * l + 1) * … = ∑ i ∈ range (l + 1), sea_harmonic i l x * sea_harmonic i l x * ↑((if i = 0 then 1 else 2) * 1)
  calc _ ≤ ∑ m ∈ range (l + 1), synth_harmonic m l x ^ 2 := ?_
    _ = legendre l ⟪direction x 0, direction x 0⟫ := ?_
    _ ≤ 1 := (le_abs_self _).trans (abs_legendre_le _ (by simp [norm_direction hx]))
  --> ⊢ ∑ m ∈ s, synth_harmonic m l x ^ 2 ≤ ∑ m ∈ range (l + 1), synth_harmonic m l x ^ 2
  · rw [← sum_filter_of_ne (p := (· ≤ l)) fun m _ h =>
      not_lt.1 fun lt => h (by simp [synth_harmonic_eq_zero lt])]
    --> ⊢ ∑ x_1 ∈ s with x_1 ≤ l, synth_harmonic x_1 l x ^ 2 ≤ ∑ m ∈ range (l + 1), synth_harmonic m l x ^ 2
    exact sum_le_sum_of_subset_of_nonneg (by grind) fun _ _ _ => sq_nonneg _
  --> ⊢ ∑ m ∈ range (l + 1), synth_harmonic m l x ^ 2 = legendre l ⟪direction x 0, direction x 0⟫
  · refine mul_left_cancel₀ (a := ((2 * l + 1 : ℕ) : ℝ)) (by positivity) ?_
    --> ⊢ ↑(2 * l + 1) * … = ↑(2 * l + 1) * …
    rw [orders, mul_sum]
    --> ⊢ ∑ i ∈ range (l + 1), ↑(2 * l + 1) * synth_harmonic i l x ^ 2 = ∑ i ∈ range (l + 1), sea_harmonic i l x * sea_harmonic i l x * ↑((if i = 0 then 1 else 2) * 1)
    refine sum_congr rfl fun m hm => ?_
    --> m : ℕ;  hm : m ∈ range (l + 1)
    --> ⊢ ↑(2 * l + 1) * synth_harmonic m l x ^ 2 = sea_harmonic m l x * sea_harmonic m l x * ↑((if m = 0 then 1 else 2) * 1)
    rw [sq, synth_harmonic_mul (mem_range_succ_iff.1 hm) (mem_range_succ_iff.1 hm),
      mul_self_sqrt (by positivity)]
    --> ⊢ ↑(2 * l + 1) * (↑(if m = 0 then 1 else 2) * (sea_harmonic m l x * sea_harmonic m l x) / (2 * ↑l + 1)) = …
    push_cast; /-> ⊢ (2 * ↑l + 1) * ((if m = 0 then 1 else 2) * … / (2 * ↑l + 1)) = … * ((if m = 0 then 1 else 2) * 1) -/ field

theorem abs_synth_harmonic_le (hx : x ∈ Set.Icc (-1) 1) : |synth_harmonic m l x| ≤ 1 := by
  simpa using sum_harmonic_sq_le hx {m} l

/-- The angular factors of all orders together never amplify an error. -/
theorem sum_abs_angular_le (hx : x ∈ Set.Icc (-1) 1) (hy : y ∈ Set.Icc (-1) 1) (s : Finset ℕ)
    (φ : ℝ) : ∑ m ∈ s, |angular m l k x y φ| ≤ 1 := by
  calc _ ≤ ∑ m ∈ s, (synth_harmonic m l x ^ 2 + synth_harmonic m k y ^ 2) / 2 :=
      sum_le_sum fun m _ => ?_
    _ ≤ 1 := by grw [← sum_div, sum_add_distrib, sum_harmonic_sq_le hx, sum_harmonic_sq_le hy]; /-> ⊢ (1 + 1) / 2 ≤ 1 -/ simp
  --> m : ℕ;  x✝ : m ∈ s
  --> ⊢ |angular m l k x y φ| ≤ (synth_harmonic m l x ^ 2 + synth_harmonic m k y ^ 2) / 2
  grw [angular, abs_mul, abs_cos_le_one, abs_mul, ← sq_abs, ← sq_abs (synth_harmonic m k y)]
  --> ⊢ |synth_harmonic m l x| * |synth_harmonic m k y| * 1 ≤ (|synth_harmonic m l x| ^ 2 + |synth_harmonic m k y| ^ 2) / 2
  linarith [two_mul_le_add_sq |synth_harmonic m l x| |synth_harmonic m k y|]

/-! ### The mean of three partial waves -/

/-- A function of the height doesn't change the order. -/
theorem integral_mul_two_sphY (hP : Continuous P) (m m' : ℤ) :
    ∫ ω, P ⟪ω.1, Dir.up⟫ * (conj (sphY l m ω) * sphY k m' ω) ∂𝕊 =
      if m' = m then
        ∫ c, P c * (sea_harmonic m.natAbs l c * sea_harmonic m.natAbs k c : ℝ) ∂heightMeasure
      else 0 := by
  rw [integral_dir fun x => P ⟪x, Dir.up⟫ * (conj (sphY l m x) * sphY k m' x),
    integral_sphere (by fun_prop),
    intervalIntegral.integral_congr
      (g := fun c => P c * (sea_harmonic m.natAbs l c * sea_harmonic m'.natAbs k c) *
        ∫ φ in -π..π, Complex.exp ((m' - m : ℤ) * I * φ)) fun c hc => ?_]
  --> ⊢ (4 * π)⁻¹ • ∫ (x : ℝ) in -1..1, P x * (↑(sea_harmonic m.natAbs l x) * ↑(sea_harmonic m'.natAbs k x)) * ∫ (φ : ℝ) in -π..π, Complex.exp (↑(m' - m) * I * ↑φ) = …
  · simp only [intervalIntegral.integral_mul_const, integral_exp_int_mul, sub_eq_zero]
    --> ⊢ (4 * π)⁻¹ • ((∫ (x : ℝ) in -1..1, …) * if m' = m then 2 * ↑π else 0) = …
    split_ifs with h
    --> h : m' = m  ⊢ (4 * π)⁻¹ • (… * (2 * ↑π)) = …
    exacts [by push_cast [h, integral_height, Complex.real_smul]; field, by simp]
  --> c : ℝ;  hc : c ∈ Set.uIcc (-1) 1
  --> ⊢ ∫ (φ : ℝ) in -π..π, P ⟪direction c φ, ↑Dir.up⟫ * ((starRingEnd ℂ) (sphY l m (direction c φ)) * sphY k m' (direction c φ)) = (fun c => P c * (↑(sea_harmonic m.natAbs l c) * ↑(sea_harmonic m'.natAbs k c)) * ∫ (φ : ℝ) in -π..π, Complex.exp (↑(m' - m) * I * ↑φ)) c
  · rw [Set.uIcc_of_le (by simp)] at hc
    --> hc : c ∈ Set.Icc (-1) 1
    simp only [conj_sphY_mul hc, real_inner_comm Dir.up.1, inner_up_direction,
      intervalIntegral.integral_const_mul, mul_assoc]

/-- The mean of any function of the height times two partial waves, by the addition theorem for each
of those. -/
theorem triple_up (hP : Continuous P) (hx : x ∈ Set.Icc (-1) 1) (hy : y ∈ Set.Icc (-1) 1)
    (φ ψ : ℝ) :
    triple P (zonal l ·) (zonal k ·) Dir.up (direction x φ) (direction y ψ) =
      ∑ m ∈ range (min l k + 1),
        (∫ c, P c * (sea_harmonic m l c * sea_harmonic m k c : ℝ) ∂heightMeasure) *
          angular m l k x y (φ - ψ) := by
  have addition (l : ℕ) (a b : Dir) : (zonal l ⟪a.1, b⟫ : ℂ) =
      ∑ m ∈ Icc (-l : ℤ) l, conj (sphY l m a) * sphY l m b / √(2 * l + 1) := by
    rw [← sum_div, sum_conj_sphY_mul, ← Complex.ofReal_div, mul_div_right_comm, div_sqrt, zonal]
  calc _ = ∫ ω, ∑ m ∈ Icc (-l : ℤ) l, ∑ m' ∈ Icc (-k : ℤ) k,
      P ⟪ω.1, Dir.up⟫ * (conj (sphY l m ω) * sphY k m' ω) * (sphY l m (direction x φ) *
        conj (sphY k m' (direction y ψ)) / (√(2 * l + 1) * √(2 * k + 1))) ∂𝕊 := ?_
    _ = _ := ?_
  --> ⊢ … = ∫ (ω : Dir), ∑ m ∈ Icc (-↑l) ↑l, ∑ m' ∈ Icc (-↑k) ↑k, P ⟪↑ω, ↑Dir.up⟫ * ((starRingEnd ℂ) (sphY l m ↑ω) * sphY k m' ↑ω) * (sphY l m (direction x φ) * (starRingEnd ℂ) (sphY k m' (direction y ψ)) / (↑√(2 * ↑l + 1) * ↑√(2 * ↑k + 1))) ∂𝕊
  · refine integral_congr_ae (.of_forall fun ω => ?_)
    --> ω : Dir
    --> ⊢ (fun ω => P ⟪↑ω, ↑Dir.up⟫ * ((fun x => ↑(zonal l x)) ⟪↑ω, direction x φ⟫ * (fun x => ↑(zonal k x)) ⟪↑ω, direction y ψ⟫)) ω = (fun ω => …) ω
    have second := addition l ω (toDir hx φ)
    --> second : ↑(zonal l ⟪↑ω, ↑(toDir hx φ)⟫) = ∑ m ∈ Icc (-↑l) ↑l, (starRingEnd ℂ) (sphY l m ↑ω) * sphY l m ↑(toDir hx φ) / ↑√(2 * ↑l + 1)
    have third := addition k (toDir hy ψ) ω
    --> third : ↑(zonal k ⟪↑(toDir hy ψ), ↑ω⟫) = ∑ m ∈ Icc (-↑k) ↑k, (starRingEnd ℂ) (sphY k m ↑(toDir hy ψ)) * sphY k m ↑ω / ↑√(2 * ↑k + 1)
    dsimp only [toDir] at second third ⊢
    --> second : ↑(zonal l ⟪↑ω, direction x φ⟫) = ∑ m ∈ Icc (-↑l) ↑l, (starRingEnd ℂ) (sphY l m ↑ω) * sphY l m (direction x φ) / ↑√(2 * ↑l + 1)
    --> third : ↑(zonal k ⟪direction y ψ, ↑ω⟫) = ∑ m ∈ Icc (-↑k) ↑k, (starRingEnd ℂ) (sphY k m (direction y ψ)) * sphY k m ↑ω / ↑√(2 * ↑k + 1)
    --> ⊢ P ⟪↑ω, ↑Dir.up⟫ * (↑(zonal l ⟪↑ω, direction x φ⟫) * ↑(zonal k ⟪↑ω, direction y ψ⟫)) = …
    rw [second, real_inner_comm (direction y ψ), third, sum_mul_sum]
    --> ⊢ P ⟪↑ω, ↑Dir.up⟫ * ∑ i ∈ Icc (-↑l) ↑l, ∑ j ∈ Icc (-↑k) ↑k, (starRingEnd ℂ) (sphY l i ↑ω) * sphY l i (direction x φ) / ↑√(2 * ↑l + 1) * ((starRingEnd ℂ) (sphY k j (direction y ψ)) * sphY k j ↑ω / ↑√(2 * ↑k + 1)) = …
    simp only [mul_sum]
    --> ⊢ ∑ x_1 ∈ Icc (-↑l) ↑l, ∑ i ∈ Icc (-↑k) ↑k, P ⟪↑ω, ↑Dir.up⟫ * ((starRingEnd ℂ) (sphY l x_1 ↑ω) * sphY l x_1 (direction x φ) / ↑√(2 * ↑l + 1) * ((starRingEnd ℂ) (sphY k i (direction y ψ)) * sphY k i ↑ω / ↑√(2 * ↑k + 1))) = …
    congr! 2; ring
  -- Only equal orders survive the mean, and opposite ones combine to a cosine.
  --> ⊢ ∫ (ω : Dir), ∑ m ∈ Icc (-↑l) ↑l, ∑ m' ∈ Icc (-↑k) ↑k, P ⟪↑ω, ↑Dir.up⟫ * ((starRingEnd ℂ) (sphY l m ↑ω) * sphY k m' ↑ω) * (sphY l m (direction x φ) * (starRingEnd ℂ) (sphY k m' (direction y ψ)) / (↑√(2 * ↑l + 1) * ↑√(2 * ↑k + 1))) ∂𝕊 = …
  rw [integral_finsetSum _ fun _ _ => integrable_dir,
    sum_congr rfl fun _ _ => integral_finsetSum _ fun _ _ => integrable_dir]
  --> ⊢ ∑ x_1 ∈ Icc (-↑l) ↑l, ∑ i ∈ Icc (-↑k) ↑k, ∫ (a : Dir), P ⟪↑a, ↑Dir.up⟫ * ((starRingEnd ℂ) (sphY l x_1 ↑a) * sphY k i ↑a) * (sphY l x_1 (direction x φ) * (starRingEnd ℂ) (sphY k i (direction y ψ)) / (↑√(2 * ↑l + 1) * ↑√(2 * ↑k + 1))) ∂𝕊 = …
  simp only [integral_mul_const, integral_mul_two_sphY hP, ite_mul, zero_mul, sum_ite_eq',
    sum_ite_mem]
  --> ⊢ ∑ i ∈ Icc (-↑l) ↑l ∩ Icc (-↑k) ↑k, (∫ (c : ℝ), P c * ↑(sea_harmonic i.natAbs l c * sea_harmonic i.natAbs k c) ∂heightMeasure) * (sphY l i (direction x φ) * … / (↑√(2 * ↑l + 1) * ↑√(2 * ↑k + 1))) = …
  refine (sum_congr (by ext; simp only [mem_inter, mem_Icc]; omega) fun m _ => ?_).trans
    ((sum_orders (fun m =>
      (∫ c, P c * (sea_harmonic m l c * sea_harmonic m k c : ℝ) ∂heightMeasure) *
        (sea_harmonic m l x * sea_harmonic m k y / (√(2 * l + 1) * √(2 * k + 1)))) (φ - ψ) _).trans
      (sum_congr rfl fun m hm => ?_))
  --> m : ℤ;  x✝ : m ∈ Icc (-↑(min l k)) ↑(min l k)  ⊢ (long)
  · rw [sphY_direction hx, sphY_direction hy,
      show m * I * (φ - ψ : ℝ) = m * φ * I + -(m * ψ * I) by push_cast; /-> ⊢ ↑m * I * (↑φ - ↑ψ) = ↑m * ↑φ * I + -(↑m * ↑ψ * I) -/ ring]
    simp [cis, ← Complex.exp_conj, Complex.exp_add]
    ring
  --> m : ℕ;  hm : m ∈ range (min l k + 1)
  --> ⊢ … * (↑(sea_harmonic m l x) * ↑(sea_harmonic m k y) / (↑√(2 * ↑l + 1) * ↑√(2 * ↑k + 1))) * ↑(↑(if m = 0 then 1 else 2) * cos (↑m * (φ - ψ))) = (∫ (c : ℝ), P c * ↑(sea_harmonic m l c * sea_harmonic m k c) ∂heightMeasure) * ↑(angular m l k x y (φ - ψ))
  · rw [angular, synth_harmonic_mul (by grind) (by grind)]
    --> ⊢ … = … * ↑(↑(if m = 0 then 1 else 2) * (sea_harmonic m l x * sea_harmonic m k y) / (√(2 * ↑l + 1) * √(2 * ↑k + 1)) * cos (↑m * (φ - ψ)))
    simp only [Complex.ofReal_mul, Complex.ofReal_div]
    --> ⊢ (∫ (c : ℝ), P c * (↑(sea_harmonic m l c) * ↑(sea_harmonic m k c)) ∂heightMeasure) * … * (↑↑(if m = 0 then 1 else 2) * ↑(cos (↑m * (φ - ψ)))) = (∫ (c : ℝ), P c * (↑(sea_harmonic m l c) * ↑(sea_harmonic m k c)) ∂heightMeasure) * (↑↑(if m = 0 then 1 else 2) * (↑(sea_harmonic m l x) * ↑(sea_harmonic m k y)) / (↑√(2 * ↑l + 1) * ↑√(2 * ↑k + 1)) * ↑(cos (↑m * (φ - ψ))))
    ring

/-- **The mean of three partial waves**, if the first axis points up. It gives the angular sums in
(6). -/
theorem tripolar_eq_sum_gaunt (hx : x ∈ Set.Icc (-1) 1) (hy : y ∈ Set.Icc (-1) 1) (φ ψ : ℝ) :
    tripolar L l k Dir.up (direction x φ) (direction y ψ) =
      (∑ m ∈ range (min l k + 1), gaunt m l k L * angular m l k x y (φ - ψ) : ℝ) := by
  rw [tripolar, triple_up (by fun_prop) hx hy]
  --> ⊢ ∑ m ∈ range (min l k + 1), (∫ (c : ℝ), ↑(zonal L c) * ↑(sea_harmonic m l c * sea_harmonic m k c) ∂heightMeasure) * ↑(angular m l k x y (φ - ψ)) = …
  push_cast [gaunt, ofReal_intervalMean]
  --> ⊢ ∑ x_1 ∈ range (min l k + 1), (∫ (c : ℝ), ↑(zonal L c) * (↑(sea_harmonic x_1 l c) * ↑(sea_harmonic x_1 k c)) ∂heightMeasure) * ↑(angular x_1 l k x y (φ - ψ)) = ∑ x_1 ∈ range (min l k + 1), (∫ (c : ℝ), ↑(zonal L c) * (↑(sea_harmonic x_1 l c) * ↑(sea_harmonic x_1 k c)) ∂heightMeasure) * ↑(angular x_1 l k x y (φ - ψ))
  rfl

/-- We can always turn the first axis up. -/
theorem exists_triple_up (a b c : Dir) :
    ∃ x ∈ Set.Icc (-1) 1, ∃ y ∈ Set.Icc (-1) 1, ∃ φ ψ, ∀ P f g,
      triple P f g a b c = triple P f g Dir.up (direction x φ) (direction y ψ) := by
  obtain ⟨U, up, -⟩ := exists_isometry_pair (a.norm.trans Dir.up.norm.symm) (y := 0) rfl (by simp)
  --> U : Space ≃ₗᵢ[ℝ] Space;  up : U ↑a = ↑Dir.up
  obtain ⟨hx, φ, eb⟩ := exists_direction ⟨U b, by simp⟩
  --> hx : (↑⟨U ↑b, ⋯⟩).ofLp 2 ∈ Set.Icc (-1) 1;  φ : ℝ
  --> eb : direction ((↑⟨U ↑b, ⋯⟩).ofLp 2) φ = ↑⟨U ↑b, ⋯⟩
  obtain ⟨hy, ψ, ec⟩ := exists_direction ⟨U c, by simp⟩
  --> hy : (↑⟨U ↑c, ⋯⟩).ofLp 2 ∈ Set.Icc (-1) 1;  ψ : ℝ
  --> ec : direction ((↑⟨U ↑c, ⋯⟩).ofLp 2) ψ = ↑⟨U ↑c, ⋯⟩
  exact ⟨_, hx, _, hy, φ, ψ, fun P f g => by rw [eb, ec, ← up, triple_map]⟩

variable (a b c : Dir)

/-- Two partial waves see only finitely many degrees of the first function. -/
theorem triple_eq_sum (hP : Continuous P) (hN : l + k < N) :
    triple P (zonal l ·) (zonal k ·) a b c =
      ∑ L ∈ range N, (∫ c, P c * zonal L c ∂heightMeasure) * tripolar L l k a b c := by
  obtain ⟨x, hx, y, hy, φ, ψ, e⟩ := exists_triple_up a b c
  --> x : ℝ;  hx : x ∈ Set.Icc (-1) 1;  y : ℝ;  hy : y ∈ Set.Icc (-1) 1;  φ ψ : ℝ
  --> e : ∀ (P f g : ℝ → ℂ), triple P f g ↑a ↑b ↑c = triple P f g (↑Dir.up) (direction x φ) (direction y ψ)
  simp only [fun L => (e _ _ _ : tripolar L l k a b c = _).trans (tripolar_eq_sum_gaunt hx hy φ ψ),
    tripolar, e P, triple_up hP hx hy, Complex.ofReal_sum, mul_sum]
  --> ⊢ ∑ m ∈ range (min l k + 1), (∫ (c : ℝ), P c * ↑(sea_harmonic m l c * sea_harmonic m k c) ∂heightMeasure) * ↑(angular m l k x y (φ - ψ)) = ∑ x_1 ∈ range N, ∑ i ∈ range (min l k + 1), (∫ (c : ℝ), P c * ↑(zonal x_1 c) ∂heightMeasure) * ↑(gaunt i l k x_1 * angular i l k x y (φ - ψ))
  rw [sum_comm]
  --> ⊢ … = ∑ y_1 ∈ range (min l k + 1), ∑ x_1 ∈ range N, … * ↑(gaunt y_1 l k x_1 * angular y_1 l k x y (φ - ψ))
  refine sum_congr rfl fun m hm => ?_
  --> m : ℕ;  hm : m ∈ range (min l k + 1)
  --> ⊢ … = ∑ x_1 ∈ range N, … * ↑(gaunt m l k x_1 * angular m l k x y (φ - ψ))
  rw [integral_congr_ae (g := fun c => P c * zonalSum N (gaunt m l k ·) c)
      (ae_height.mono fun c hc => ?_),
    integral_mul_zonalSum hP, sum_mul]
  --> ⊢ ∑ i ∈ range N, (↑(gaunt m l k i) * ∫ (c : ℝ), P c * ↑(zonal i c) ∂heightMeasure) * ↑(angular m l k x y (φ - ψ)) = …
  · exact sum_congr rfl fun _ _ => by push_cast; /-> x✝ : x✝¹ ∈ range N  ⊢ (↑(gaunt m l k x✝¹) * ∫ (c : ℝ), P c * ↑(zonal x✝¹ c) ∂heightMeasure) * ↑(angular m l k x y (φ - ψ)) = (∫ (c : ℝ), P c * ↑(zonal x✝¹ c) ∂heightMeasure) * (↑(gaunt m l k x✝¹) * ↑(angular m l k x y (φ - ψ))) -/ ring
  --> e : ∀ (P f g : ℝ → ℂ), triple P f g ↑a ↑b ↑c✝ = triple P f g (↑Dir.up) (direction x φ) (direction y ψ)
  --> c : ℝ;  hc : c ∈ Set.Icc (-1) 1
  --> ⊢ P c * ↑(sea_harmonic m l c * sea_harmonic m k c) = (fun c => P c * zonalSum N (fun x => ↑(gaunt m l k x)) c) c
  · simp [harmonic_mul (μ := m) (by grind) (by grind) hN hc, zonalSum]

/-- The three degrees must form a triangle, with an even perimeter. -/
theorem tripolar_eq_zero (h : ¬((l + k + L) % 2 = 0 ∧ L ≤ l + k ∧ l ≤ L + k ∧ k ≤ L + l)) :
    tripolar L l k a b c = 0 := by
  -- A product of two harmonics has at most the sum of their degrees, and the same parity.
  have key {L l k} (a b c : Dir) (h : ¬((l + k + L) % 2 = 0 ∧ L ≤ l + k)) :
      tripolar L l k a b c = 0 := by
    obtain ⟨x, hx, y, hy, φ, ψ, e⟩ := exists_triple_up a b c
    --> x : ℝ;  hx : x ∈ Set.Icc (-1) 1;  y : ℝ;  hy : y ∈ Set.Icc (-1) 1;  φ ψ : ℝ
    --> e : ∀ (P f g : ℝ → ℂ), triple P f g ↑a ↑b ↑c = triple P f g (↑Dir.up) (direction x φ) (direction y ψ)
    rw [tripolar, e, ← tripolar, tripolar_eq_sum_gaunt hx hy, sum_eq_zero fun m hm => ?_,
      Complex.ofReal_zero]
    --> m : ℕ;  hm : m ∈ range (min l k + 1)  ⊢ gaunt m l k L * angular m l k x y (φ - ψ) = 0
    rw [gaunt_eq_zero (by grind) (by grind) h, zero_mul]
  -- We apply this with each of the three axes pointing up.
  by_contra ne
  --> ne : ¬tripolar L l k ↑a ↑b ↑c = 0  ⊢ False
  have := not_imp_comm.1 (key a b c) ne
  --> this : (l + k + L) % 2 = 0 ∧ L ≤ l + k
  have := not_imp_comm.1 (key (L := l) (l := L) (k := k) b a c) (by rwa [tripolar, triple_swap])
  --> this : (L + k + l) % 2 = 0 ∧ l ≤ L + k
  have := not_imp_comm.1 (key (L := k) (l := L) (k := l) c a b)
    (by rwa [tripolar, triple_swap, triple_comm])
  --> this : (L + l + k) % 2 = 0 ∧ k ≤ L + l
  omega

/-- A sum over the first degree needs only the values `l + k - 2 z`, which complete the triangle. -/
theorem sum_mul_tripolar {F : ℕ → ℂ} (hF : ∀ L ≥ N, L ≤ l + k → F L = 0) :
    ∑ L ∈ range N, F L * tripolar L l k a b c =
      ∑ z ∈ range (min l k + 1), F (l + k - 2 * z) * tripolar (l + k - 2 * z) l k a b c := by
  refine (sum_bij_ne_zero (fun z _ _ => l + k - 2 * z) (fun z _ ne => ?_) (by grind)
    (fun L _ ne => ?_) fun _ _ _ => rfl).symm
  --> z : ℕ;  x✝ : z ∈ range (min l k + 1)
  --> ne : F (l + k - 2 * z) * tripolar (l + k - 2 * z) l k ↑a ↑b ↑c ≠ 0  ⊢ l + k - 2 * z ∈ range N
  · exact mem_range.2 (not_le.1 fun le => left_ne_zero_of_mul ne (hF _ le (by omega)))
  --> L : ℕ;  x✝ : L ∈ range N;  ne : F L * tripolar L l k ↑a ↑b ↑c ≠ 0
  --> ⊢ ∃ a_1, ∃ (_ : a_1 ∈ range (min l k + 1)) (_ : F (l + k - 2 * a_1) * tripolar (l + k - 2 * a_1) l k ↑a ↑b ↑c ≠ 0), l + k - 2 * a_1 = L
  have := not_imp_comm.1 (tripolar_eq_zero a b c) (right_ne_zero_of_mul ne)
  --> this : (l + k + L) % 2 = 0 ∧ L ≤ l + k ∧ l ≤ L + k ∧ k ≤ L + l
  have e : l + k - 2 * ((l + k - L) / 2) = L := by omega
  exact ⟨(l + k - L) / 2, mem_range.2 (by omega), by rwa [e], e⟩

end Jellium.Sharp.Synth

end

end Jellium.Upper.Sharp.Synthesis.Tripolar

section Jellium.Upper.Sharp.Synthesis.Angle

/-!
# Reading the tables of angular functions

`Angles.py` keeps its cosines, harmonics and Gaunt's coefficients in flat tables, whose entries work
out their indices from their places. We show that the checker finds the right ones. The harmonics at
the polar angles, or *tilts*, of rule `q` form the *set* number `2 q + e`, where `e` is 1 for a grid
about two ends, and 0 otherwise. A *staircase* is a flat table whose step `k` has `k / 2 + 1`
places.

## Main statements

* `stores_twiddle` and `HasStrand.stores`: the strands of the cosines and of the harmonics.
* `HasStrand.followLine_eq`: the checker's sum over the index of the first tilt.
* `AngleChecks.gaunt`: the words for Gaunt's coefficients.
-/

open Real Finset Numerics Jellium.Math Jellium.Sharp.Sea

noncomputable section

namespace Jellium.Sharp.Synth

/-- The assertion of `Angles.py`. -/
structure AngleChecks : Prop where
  waves : synth_waves < 256
  sets : ∀ e < 2 * grid_rules, synth_set_fours e ≤ 64
  /-- No word for one of Gaunt's coefficients was cut off. -/
  inside : ∀ p < synth_gaunt_count, ∀ h < 2,
    0 < sea_half (synth_gaunt p) h ∧ sea_half (synth_gaunt p) h < 0xFFFFFFFF

/-- What the word for one of Gaunt's coefficients stands for. The 0.8 makes it fit, and the sign
reverses the second dipole. -/
def gauntFactor (m l k z : ℕ) : ℝ :=
  if max m z ≤ min l k then 0.8 * (-1) ^ k * gaunt m l k (l + k - 2 * z) else 0

/-- Rule `q` has `N` harmonics of the order `m` at its tilt `i`. At the ends, `e` is 1. -/
structure HasStrand (q e i m N : ℕ) : Prop where
  rule_lt : q < grid_rules
  ends_lt : e < 2
  tilt_lt : i < grid_tilts q
  order_lt : m < synth_set_orders (2 * q + e)
  length_le : N ≤ 4 * synth_set_fours (2 * q + e)

/-- How the checker follows a recipe for a line of the table `A`, with the harmonics from twin
number `first` on. -/
def followLine (A : ℕ → ℕ) (first recipe : ℕ) : ℕ :=
  letI all := range (synth_count recipe)
  letI p := synth_last_twin recipe
  letI q := first + synth_last_factor recipe
  if synth_count recipe = 0 then synth_nil else
    synth_dot_word synth_coarse (∑ n ∈ all, synth_blank synth_coarse (A (p - n)))
      (∑ n ∈ all, synth_cross (A (p - n) - synth_tilt_twin (q - n)) + synth_tilt_spare q)

variable {N a n x k l m z q e i turns : ℕ}

theorem synth_degree_le (e i : ℕ) : synth_degree e i ≤ i := by grind [synth_degree]

/-! ### Staircases -/

theorem synth_stair_eq (k : ℕ) : synth_stair k = ∑ e ∈ range k, (e / 2 + 1) := by
  induction k with
  --> ⊢ synth_stair 0 = ∑ e ∈ range 0, (e / 2 + 1)
  | zero => rfl
  | succ k ih =>
    --> ih : synth_stair k = ∑ e ∈ range k, (e / 2 + 1)
    --> ⊢ synth_stair (k + 1) = ∑ e ∈ range (k + 1), (e / 2 + 1)
    rw [sum_range_succ, ← ih, synth_stair, synth_stair]
    --> ⊢ (k + 1 + 1) * (k + 1 + 1) / 4 = (k + 1) * (k + 1) / 4 + (k / 2 + 1)
    obtain ⟨j, rfl | rfl⟩ := k.even_or_odd' <;> ring_nf <;> omega

theorem stair_lt (hx : x < k / 2 + 1) (hk : k < N) : synth_stair k + x < synth_stair N := by
  have := sum_le_sum_of_subset (f := (· / 2 + 1)) (range_mono hk)
  --> this : ∑ x ∈ range k.succ, (x / 2 + 1) ≤ ∑ x ∈ range N, (x / 2 + 1)
  simp only [synth_stair_eq, sum_range_succ] at this ⊢
  --> this : ∑ x ∈ range k, (x / 2 + 1) + (k / 2 + 1) ≤ ∑ x ∈ range N, (x / 2 + 1)
  --> ⊢ ∑ e ∈ range k, (e / 2 + 1) + x < ∑ e ∈ range N, (e / 2 + 1)
  omega

theorem synth_step_eq (hx : x < k / 2 + 1) : synth_step (synth_stair k + x) = k :=
  count_ended synth_stair_eq (by simp [synth_stair_eq, sum_add_distrib]; omega) hx

/-! ### Cosines and harmonics -/

/-- The table of the cosines has a strand for each azimuth `k` in the first half of a ring. -/
theorem stores_twiddle (hk : 2 * k < turns) (hN : N ≤ synth_short) :
    Stores synth_twiddle (synth_twiddle_start turns k) synth_order_fours 0
      (fun m => synth_factor (cos (m * midNode (π / turns) k))) N := by
  intro a ha n hn
  --> a : ℕ;  ha : a < 2;  n : ℕ;  hn : 2 * n + a < N
  --> ⊢ synth_twiddle (2 * (synth_twiddle_start turns k + synth_line synth_order_fours 0 a) + n) = … (2 * n + a)
  have hn : n < 2 * synth_order_fours := by rw [synth_order_fours]; /-> ⊢ n < 2 * ((synth_short + 3) / 4) -/ omega
  simp only [synth_twiddle, synth_twiddle_start, synth_line_add, add_zero, Nat.add_sub_cancel_left,
    strand_index (lt_add_one _) ha hn, synth_step_eq (show k < turns / 2 + 1 by omega),
    max_eq_left (show 1 ≤ turns by omega), midNode]

namespace HasStrand

local notation "𝐅" => synth_set_fours (2 * q + e)

/-- Each place in the table of the harmonics knows its set, its strand and its index. -/
theorem place (H : HasStrand q e i m N) (ha : a < 2) (hn : 2 * n + a < N)
    (hx : x = 2 * (synth_tilt_start (2 * q + e) i + synth_line 𝐅 m a) + n) :
    letI y := x - 2 * synth_set_start (2 * q + e)
    synth_set (x / 2) = 2 * q + e ∧ synth_strand 𝐅 y = i * synth_set_orders (2 * q + e) + m ∧
    synth_index 𝐅 y = 2 * n + a := by
  obtain ⟨hq, he, hi, hm, hN⟩ := H
  --> hq : q < grid_rules;  he : e < 2;  hi : i < grid_tilts q;  hm : m < synth_set_orders (2 * q + e)
  --> hN : N ≤ 4 * 𝐅
  rw [show q = (2 * q + e) / 2 by omega] at hi
  --> hi : i < grid_tilts ((2 * q + e) / 2)
  obtain ⟨lt, digits⟩ := strand_index (two_digits_lt hi hm) ha (show n < 2 * 𝐅 by omega)
  --> lt : (2 * synth_line 𝐅 (i * synth_set_orders (2 * q + e) + m) a + n) / 2 < synth_line 𝐅 (grid_tilts ((2 * q + e) / 2) * synth_set_orders (2 * q + e)) 0
  --> digits : synth_strand 𝐅 (2 * synth_line 𝐅 (i * synth_set_orders (2 * q + e) + m) a + n) = i * synth_set_orders (2 * q + e) + m ∧ synth_index 𝐅 (2 * synth_line 𝐅 (i * synth_set_orders (2 * q + e) + m) a + n) = 2 * n + a
  rw [hx, synth_tilt_start, add_assoc, synth_line_add, mul_add, add_assoc, Nat.add_sub_cancel_left,
    Nat.mul_add_div two_pos]
  --> ⊢ synth_set (synth_set_start (2 * q + e) + (2 * synth_line 𝐅 (i * synth_set_orders (2 * q + e) + m) a + n) / 2) = 2 * q + e ∧ synth_strand 𝐅 (2 * synth_line 𝐅 (i * synth_set_orders (2 * q + e) + m) a + n) = … ∧ synth_index 𝐅 (2 * synth_line 𝐅 (i * synth_set_orders (2 * q + e) + m) a + n) = 2 * n + a
  exact ⟨count_ended synth_set_start.eq_1 (by omega) lt, digits⟩

/-- The table of the harmonics has a strand for each tilt and order. -/
theorem stores (H : HasStrand q e i m N) :
    Stores synth_tilt (synth_tilt_start (2 * q + e) i) 𝐅 m
      (fun u => synth_factor (synth_harmonic m (synth_degree e u) (grid_height q i))) N :=
  fun a ha n hn => by simp only [synth_tilt, H.place ha hn rfl, two_digits H.order_lt,
    mul_comm q 2 ▸ two_digits H.ends_lt q]

/-- The recipe for a line leads the checker to the right words, harmonics and spares. -/
theorem followLine_eq {A w : ℕ → ℕ} {start : ℕ} (H : HasStrand q e i m (4 * N))
    (hA : ∀ x < N, A (start + x) = synth_lift synth_coarse (twins w x))
    (h : a < 2 ∧ m < 256 ∧ 𝐅 ≤ 64) :
    followLine A (synth_tilt_start (2 * q + e) i) (synth_line_recipe start 𝐅 m a N) =
      lineSum w
        (fun n => synth_harmonic m (synth_degree e (2 * n + a)) (grid_height q i)) (m / 4) N := by
  have := And.intro (synth_line_le h) H.length_le
  --> this : synth_line 𝐅 m a ≤ 512 * 64 ∧ 4 * N ≤ 4 * 𝐅
  simp (disch := omega) only [followLine, synth_line_recipe, recipe_fields, lineSum]
  split_ifs with none
  --> none : N - m / 4 = 0
  --> ⊢ synth_nil = synth_dot_word synth_coarse (blanks synth_coarse (fun x => w (2 * (m / 4) + x)) (N - m / 4)) (crosses synth_coarse (fun x => w (2 * (m / 4) + x)) (fun x => synth_factor (synth_harmonic m (synth_degree e (2 * (2 * (m / 4) + x) + a)) (grid_height q i))) (N - m / 4))
  · rw [none]; /-> ⊢ synth_nil = synth_dot_word synth_coarse (blanks synth_coarse (fun x => w (2 * (m / 4) + x)) 0) (crosses synth_coarse (fun x => w (2 * (m / 4) + x)) … 0) -/ exact (synth_round_self 0 (by decide)).symm
  --> none : ¬N - m / 4 = 0  ⊢ (long)
  generalize hp : synth_tilt_start _ _ + _ = p
  --> p : ℕ;  hp : synth_tilt_start (2 * q + e) i + (synth_line 𝐅 m a + (N - 1)) = p  ⊢ (long)
  have last := H.place (x := 2 * p) (n := 2 * (N - 1)) h.1 (by omega) (by omega)
  --> last : synth_set (2 * p / 2) = 2 * q + e ∧ synth_strand 𝐅 (2 * p - 2 * synth_set_start (2 * q + e)) = i * synth_set_orders (2 * q + e) + m ∧ synth_index 𝐅 (2 * p - 2 * synth_set_start (2 * q + e)) = 2 * (2 * (N - 1)) + a
  --> ⊢ (long)
  rw [← Nat.mul_sub, Nat.mul_div_cancel_left _ two_pos] at last
  --> last : synth_set p = 2 * q + e ∧ synth_strand 𝐅 (2 * (p - synth_set_start (2 * q + e))) = … ∧ synth_index 𝐅 (2 * (p - synth_set_start (2 * q + e))) = 2 * (2 * (N - 1)) + a
  --> ⊢ (long)
  simp only [synth_tilt_spare, last, two_digits H.order_lt,
    show (2 * (2 * (N - 1)) + a) / 4 + 1 = N by omega]
  have words : Reverses (N - m / 4) (A <| start + (N - 1) - ·)
      (synth_lift synth_coarse <| twins (w <| 2 * (m / 4) + ·) ·) := fun n x _ =>
    (congrArg A (by omega)).trans <| (hA (m / 4 + x) (by omega)).trans <| by
      --> n x : ℕ;  x✝ : n + x + 1 = N - m / 4
      --> ⊢ synth_lift synth_coarse (twins w (m / 4 + x)) = (fun x => synth_lift synth_coarse (twins (fun x => w (2 * (m / 4) + x)) x)) x
      simp only [twins, mul_add, add_assoc]
  refine congrArg₂ _ (blanks_eq words)
      (crosses_eq words fun n x _ => congrArg₂ synth_twin ?_ ?_) <;>
    exact (congrArg synth_tilt (by omega)).trans (H.stores a h.1 _ (by omega))

end HasStrand

/-! ### Gaunt's coefficients -/

/-- Half of Fejér's rule gives Gaunt's coefficients exactly, since their integrands are even
polynomials. -/
theorem synth_coupling_eq (hl : m ≤ l) (hk : m ≤ k) (hz : 2 * z ≤ l + k) (h : l + k < synth_waves) :
    synth_coupling m l k z = gaunt m l k (l + k - 2 * z) := by
  obtain ⟨f, poly, e⟩ := exists_harmonic_mul hl hk
  --> f : ℝ → ℝ;  poly : IsPolynomial (l + k) f
  --> e : ∀ c ∈ Set.Icc (-1) 1, sea_harmonic m l c * sea_harmonic m k c = f c
  simp only [synth_coupling, synth_test, synth_sample, synth_fejer, hl, hk, ite_true, sea_zonal_eq,
    mul_assoc]
  --> ⊢ 2 * ∑ x ∈ range synth_waves, sea_fejer (2 * synth_waves) x * (zonal (l + k - 2 * z) (cos (sea_angle (2 * synth_waves) x)) * (sea_harmonic m l (cos (sea_angle (2 * synth_waves) x)) * sea_harmonic m k (cos (sea_angle (2 * synth_waves) x)))) = gaunt m l k (l + k - 2 * z)
  rw [sum_fejer_even (f := fun c => zonal _ c * (sea_harmonic m l c * sea_harmonic m k c))
    fun c => by rw [harmonics_neg hl hk, Even.neg_one_pow (by grind), one_mul]]
  --> ⊢ ∑ b ∈ range (2 * synth_waves), (fun b => sea_fejer (2 * synth_waves) b * (zonal (l + k - 2 * z) (cos (sea_angle (2 * synth_waves) b)) * (sea_harmonic m l (cos (sea_angle (2 * synth_waves) b)) * sea_harmonic m k (cos (sea_angle (2 * synth_waves) b))))) b = gaunt m l k (l + k - 2 * z)
  simp only [e _ (cos_mem_Icc _)]
  --> ⊢ ∑ x ∈ range (2 * synth_waves), sea_fejer (2 * synth_waves) x * (zonal (l + k - 2 * z) (cos (sea_angle (2 * synth_waves) x)) * f (cos (sea_angle (2 * synth_waves) x))) = gaunt m l k (l + k - 2 * z)
  exact (((isPolynomial_zonal _).mul poly).fejer (by omega)).trans
    (intervalMean_congr fun x hx => by rw [e x hx])

theorem synth_gaunt_eq (hm : m < synth_short) (hl : l < synth_long) (hx : x < synth_gaunt_size) :
    synth_gaunt (synth_gaunt_start m l k + x) = twins (synth_gaunt_word m l k) x := by
  simp only [synth_gaunt, synth_gaunt_start, two_digits hx, two_digits hl, two_digits hm, twins]

/-- Gaunt's coefficients fit into their words. -/
theorem AngleChecks.gaunt (H : AngleChecks) (hl : l < synth_long) (hk : k < synth_short) (m z : ℕ) :
    |gauntFactor m l k z| ≤ 1 ∧
    IsWord (synth_gaunt_word m l k z) (2 ^ 31 * gauntFactor m l k z) 0.51 := by
  by_cases h : max m z ≤ min l k; swap
  --> h : ¬max m z ≤ min l k
  · simp only [gauntFactor, synth_gaunt_word, h, ite_false]
    --> ⊢ |0| ≤ 1 ∧ IsWord synth_nil (2 ^ 31 * 0) 0.51
    exact ⟨by simp, by simpa using isWord_nil⟩
  --> h : max m z ≤ min l k
  have hm : m < synth_short := by omega
  have hx : z / 2 < synth_gaunt_size := by rw [synth_gaunt_size]; /-> ⊢ z / 2 < synth_short / 2 + 1 -/ omega
  have inside := H.inside _ (two_digits_lt (two_digits_lt (two_digits_lt hk hm) hl) hx) _
    (z.mod_lt two_pos)
  --> inside : 0 < sea_half (synth_gaunt (((k * synth_short + m) * synth_long + l) * synth_gaunt_size + z / 2)) (z % 2) ∧ sea_half (synth_gaunt (((k * synth_short + m) * synth_long + l) * synth_gaunt_size + z / 2)) (z % 2) < 4294967295
  have lt (z) : synth_gaunt_word m l k z < 2 ^ 32 := by
    rw [synth_gaunt_word]; split_ifs; /-> ⊢ synth_word (0.8 * (-1) ^ k * synth_coupling m l k z) < 2 ^ 32 -/ exacts [(synth_word_spec _).1, by decide]
  rw [← synth_gaunt_start, synth_gaunt_eq hm hl hx, sea_half, twins, (twin_halves (lt _)).1,
    (twin_halves (lt _)).2, ← apply_ite, show ite _ _ _ = z by split_ifs <;> omega] at inside
  --> inside : 0 < synth_gaunt_word m l k z ∧ synth_gaunt_word m l k z < 4294967295
  simp only [gauntFactor, synth_gaunt_word, h, ite_true,
    synth_coupling_eq (m := m) (z := z) (by omega) (by omega)
      (by omega) (add_lt_add hl hk)] at inside ⊢
  --> inside : 0 < synth_word (0.8 * (-1) ^ k * Sea.gaunt m l k (l + k - 2 * z)) ∧ synth_word (0.8 * (-1) ^ k * Sea.gaunt m l k (l + k - 2 * z)) < 4294967295
  --> ⊢ |0.8 * (-1) ^ k * Sea.gaunt m l k (l + k - 2 * z)| ≤ 1 ∧ IsWord (synth_word (0.8 * (-1) ^ k * Sea.gaunt m l k (l + k - 2 * z))) (2 ^ 31 * (0.8 * (-1) ^ k * Sea.gaunt m l k (l + k - 2 * z))) 0.51
  exact isWord_of_inside inside

end Jellium.Sharp.Synth

end

end Jellium.Upper.Sharp.Synthesis.Angle

section Jellium.Upper.Sharp.Synthesis.Knot

/-!
# Taylor's formula for the partial waves of a plane wave

Each derivative multiplies the wave by the cosine, which averages the two neighbouring degrees. So
the derivatives are no less accurate than the values.

The checker knows these Bessel functions at the *knots* `1/2, 3/2, …`. It adds eleven terms of
Taylor's series about the nearest knot, in wide words of 56 bits.

## Main statement

* `isWord_wave`: the resulting word errs by at most its last bit.
-/

open MeasureTheory Real Finset Numerics Jellium.Math Jellium.Sharp.Sea
open Complex (I)
open scoped Nat Shortcuts ComplexConjugate

noncomputable section

namespace Jellium.Sharp.Synth

/-- A plane wave, as a function of the cosine `c`. -/
def axialWave (x c : ℝ) : ℂ := .exp (-(x * (c * I)))

/-- Partial wave `l` of `axialWave x`, without a factor `i` if `l` is odd. -/
def wave (l : ℕ) (x : ℝ) : ℝ := (-1) ^ ((l + 1) / 2) * rayleigh l x

/-- Taylor's coefficient `n` at `x`, for the Bessel function of order `l` times `i ^ l`. -/
def taylorWave (n l : ℕ) (x : ℝ) : ℂ :=
  ∫ c, Complex.exp (x * (c * I)) * ((c * I) ^ n / n !) * legendre l c ∂heightMeasure

/-- The checker's coefficient for `wave l`. -/
def taylorTerm (l knot n : ℕ) : ℝ :=
  (-1) ^ ((l + 1) / 2) * √(2 * l + 1) * synth_taylor n (l + n) knot

variable {n l knot : ℕ} {x t : ℝ}

@[fun_prop] theorem continuous_axialWave : Continuous (axialWave x) := by unfold axialWave; /-> ⊢ Continuous fun c => Complex.exp (-(↑x * (↑c * I))) -/ fun_prop

@[simp] theorem norm_axialWave (c : ℝ) : ‖axialWave x c‖ = 1 := by
  simp [axialWave, Complex.norm_exp]

/-- Rayleigh's expansion of a plane wave. -/
theorem integral_axialWave_mul :
    ∫ c, axialWave x c * zonal l c ∂heightMeasure = I ^ (l % 2) * wave l x := by
  have := congrArg conj (integral_exp_mul_zonal x l)
  --> this : (starRingEnd ℂ) (∫ (c : ℝ), Complex.exp (↑x * (↑c * I)) * ↑(zonal l c) ∂heightMeasure) = (starRingEnd ℂ) (I ^ l * ↑(rayleigh l x))
  simp only [← integral_conj, map_mul, ← Complex.exp_conj, Complex.conj_ofReal, Complex.conj_I,
    mul_neg, map_pow] at this
  --> this : ∫ (x_1 : ℝ), Complex.exp (-(↑x * (↑x_1 * I))) * ↑(zonal l x_1) ∂heightMeasure = (-I) ^ l * ↑(rayleigh l x)
  refine this.trans ?_
  --> ⊢ (-I) ^ l * ↑(rayleigh l x) = I ^ (l % 2) * ↑(wave l x)
  obtain ⟨k, rfl | rfl⟩ := l.even_or_odd' <;>
    simp [wave, pow_mul, pow_succ, add_assoc, Nat.mul_add_div]
  --> k : ℕ
  --> this : ∫ (x_1 : ℝ), Complex.exp (-(↑x * (↑x_1 * I))) * ↑(zonal (2 * k + 1) x_1) ∂heightMeasure = (-I) ^ (2 * k + 1) * ↑(rayleigh (2 * k + 1) x)
  --> ⊢ (-1) ^ k * I * ↑(rayleigh (2 * k + 1) x) = I * ((-1) ^ k * ↑(rayleigh (2 * k + 1) x))
  ring

theorem abs_wave_le : |wave l x| ≤ 1 := by
  simpa [mul_comm _ (axialWave _ _), integral_axialWave_mul] using
    (normLe_zonal l).norm_mean_le (.of_forall fun c => (norm_axialWave (x := x) c).le)

/-- Taylor's coefficients obey a recurrence, which comes from Bonnet's for Legendre's
polynomials. -/
theorem taylorWave_succ :
    taylorWave (n + 1) l x = I / ((2 * l + 1) * (n + 1) : ℕ) *
      (l * taylorWave n (l - 1) x + (l + 1 : ℕ) * taylorWave n (l + 1) x) := by
  simp only [taylorWave, ← integral_const_mul]
  --> ⊢ ∫ (c : ℝ), Complex.exp (↑x * (↑c * I)) * ((↑c * I) ^ (n + 1) / ↑(n + 1)!) * ↑(legendre l c) ∂heightMeasure = I / ↑((2 * l + 1) * (n + 1)) * (∫ (a : ℝ), ↑l * (Complex.exp (↑x * (↑a * I)) * ((↑a * I) ^ n / ↑n !) * ↑(legendre (l - 1) a)) ∂heightMeasure + ∫ (a : ℝ), ↑(l + 1) * (Complex.exp (↑x * (↑a * I)) * ((↑a * I) ^ n / ↑n !) * ↑(legendre (l + 1) a)) ∂heightMeasure)
  rw [← integral_add integrable_height integrable_height, ← integral_const_mul]
  --> ⊢ … = ∫ (a : ℝ), I / ↑((2 * l + 1) * (n + 1)) * (… + …) ∂heightMeasure
  refine integral_congr_ae (.of_forall fun c => ?_)
  --> c : ℝ  ⊢ (fun c => …) c = (fun a => …) c
  have next : legendre (l + 1) c =
      ((2 * l + 1) * c * legendre l c - l * legendre (l - 1) c) / (l + 1) := by
    cases l <;> simp [legendre, gegenbauer]; /-> ⊢ ((2 * ↑n✝ + 3) * c * gegenbauer 0 (n✝ + 1) c 1 - (↑n✝ + 1) * gegenbauer 0 n✝ c 1) / (↑n✝ + 2) = ((2 * (↑n✝ + 1) + 1) * c * gegenbauer 0 (n✝ + 1) c 1 - (↑n✝ + 1) * gegenbauer 0 n✝ c 1) / (↑n✝ + 1 + 1) -/ ring
  have : (2 * l + 1 : ℂ) ≠ 0 := by norm_cast
  push_cast [next, Nat.factorial_succ]
  --> ⊢ Complex.exp (↑x * (↑c * I)) * ((↑c * I) ^ (n + 1) / ((↑n + 1) * ↑n !)) * ↑(legendre l c) = I / ((2 * ↑l + 1) * (↑n + 1)) * (↑l * (Complex.exp (↑x * (↑c * I)) * ((↑c * I) ^ n / ↑n !) * ↑(legendre (l - 1) c)) + (↑l + 1) * (Complex.exp (↑x * (↑c * I)) * ((↑c * I) ^ n / ↑n !) * (((2 * ↑l + 1) * ↑c * ↑(legendre l c) - ↑l * ↑(legendre (l - 1) c)) / (↑l + 1))))
  field

/-- The checker's coefficients err only by the Bessel functions that it neglects. -/
theorem norm_taylorWave_sub_le :
    ‖taylorWave n l (sharp_mid 1 knot) - I ^ l * synth_taylor n (l + n) knot‖ ≤ 1e-16 := by
  induction n generalizing l with
  | zero =>
    --> ⊢ ‖taylorWave 0 l (sharp_mid 1 knot) - I ^ l * ↑(synth_taylor 0 (l + 0) knot)‖ ≤ 1e-16
    have root : 1 ≤ √(2 * l + 1) := by simp
    have : taylorWave 0 l (sharp_mid 1 knot) =
        I ^ l * (rayleigh l (sharp_mid 1 knot) / √(2 * l + 1) : ℝ) := by
      rw [Complex.ofReal_div, mul_div, ← integral_exp_mul_zonal, ← integral_div, taylorWave]
      --> ⊢ ∫ (c : ℝ), Complex.exp (↑(sharp_mid 1 knot) * (↑c * I)) * ((↑c * I) ^ 0 / ↑0!) * ↑(legendre l c) ∂heightMeasure = ∫ (a : ℝ), Complex.exp (↑(sharp_mid 1 knot) * (↑a * I)) * ↑(zonal l a) / ↑√(2 * ↑l + 1) ∂heightMeasure
      have := Complex.ofReal_ne_zero.2 (one_pos.trans_le root).ne'
      --> this : ↑√(2 * ↑l + 1) ≠ 0
      congr! 2; simp [zonal]; /-> x✝ : ℝ  ⊢ Complex.exp (↑(sharp_mid 1 knot) * (↑x✝ * I)) * ↑(legendre l x✝) = Complex.exp (↑(sharp_mid 1 knot) * (↑x✝ * I)) * (↑√(2 * ↑l + 1) * ↑(legendre l x✝)) / ↑√(2 * ↑l + 1) -/ field
    grw [this, synth_taylor, ite_eq_left rfl, add_zero, synth_bessel, ← mul_sub,
      ← Complex.ofReal_sub, ← sub_div, norm_mul, Complex.norm_real, norm_div, norm_eq_abs,
      abs_sub_comm, abs_sharp_wave_sub_le (by unfold sharp_mid; /-> ⊢ 0 < 1 * (1 / 2 + ↑knot) -/ positivity),
      norm_of_nonneg (by simp), ← root]
    --> ⊢ ‖I ^ l‖ * (1e-16 / 1) ≤ 1e-16
    simp
  | succ n ih =>
    --> ih : ∀ {l : ℕ}, ‖taylorWave n l (sharp_mid 1 knot) - I ^ l * ↑(synth_taylor n (l + n) knot)‖ ≤ 1e-16
    --> ⊢ ‖taylorWave (n + 1) l (sharp_mid 1 knot) - I ^ l * ↑(synth_taylor (n + 1) (l + (n + 1)) knot)‖ ≤ 1e-16
    have step := norm_mul_le_of_le (le_refl ‖I / ((2 * l + 1) * (n + 1) : ℕ)‖) <|
      norm_add_le_of_le (norm_mul_le_of_le (Complex.norm_natCast l).le (@ih (l - 1)))
        (norm_mul_le_of_le (Complex.norm_natCast (l + 1)).le (@ih (l + 1)))
    --> step : ‖I / ↑((2 * l + 1) * (n + 1)) * (↑l * (taylorWave n (l - 1) (sharp_mid 1 knot) - I ^ (l - 1) * ↑(synth_taylor n (l - 1 + n) knot)) + ↑(l + 1) * (taylorWave n (l + 1) (sharp_mid 1 knot) - I ^ (l + 1) * ↑(synth_taylor n (l + 1 + n) knot)))‖ ≤ ‖I / ↑((2 * l + 1) * (n + 1))‖ * (↑l * 1e-16 + ↑(l + 1) * 1e-16)
    rw [taylorWave_succ, synth_taylor, ite_eq_right n.succ_ne_zero, Nat.add_sub_cancel]
    --> ⊢ ‖I / ↑((2 * l + 1) * (n + 1)) * (↑l * taylorWave n (l - 1) (sharp_mid 1 knot) + ↑(l + 1) * taylorWave n (l + 1) (sharp_mid 1 knot)) - I ^ l * ↑((↑l * synth_taylor (n + 1 - 1) (l + (n + 1) - 2) knot - ↑(l + 1) * synth_taylor (n + 1 - 1) (l + (n + 1)) knot) / ↑((2 * l + 1) * (n + 1)))‖ ≤ 1e-16
    refine le_of_eq_of_le (congrArg _ ?_) (step.trans ?_)
    --> ⊢ … = I / ↑((2 * l + 1) * (n + 1)) * (↑l * (taylorWave n (l - 1) (sharp_mid 1 knot) - I ^ (l - 1) * ↑(synth_taylor n (l - 1 + n) knot)) + ↑(l + 1) * (taylorWave n (l + 1) (sharp_mid 1 knot) - I ^ (l + 1) * ↑(synth_taylor n (l + 1 + n) knot)))
    · cases l <;> simp [pow_succ] <;> grind [Complex.I_sq]
    --> ⊢ ‖I / ↑((2 * l + 1) * (n + 1))‖ * (↑l * 1e-16 + ↑(l + 1) * 1e-16) ≤ 1e-16
    · rw [norm_div, Complex.norm_natCast, Complex.norm_I, one_div, inv_mul_le_iff₀ (by positivity)]
      --> ⊢ ↑l * 1e-16 + ↑(l + 1) * 1e-16 ≤ ↑((2 * l + 1) * (n + 1)) * 1e-16
      push_cast
      --> ⊢ ↑l * 1e-16 + (↑l + 1) * 1e-16 ≤ (2 * ↑l + 1) * (↑n + 1) * 1e-16
      nlinarith [l.cast_nonneg (α := ℝ), n.cast_nonneg (α := ℝ)]

/-- Taylor's formula, from that of the exponential function. -/
theorem norm_rayleigh_sub_le (ht : |t| ≤ 0.55) :
    ‖I ^ l * rayleigh l (x + t) - √(2 * l + 1) * ∑ n ∈ range 11, taylorWave n l x * t ^ n‖ ≤
      4e-11 := by
  refine le_of_eq_of_le (congrArg _ ?_) <| ((normLe_zonal l).norm_mean_le
    (g := fun c : ℝ =>
      .exp (x * (c * I)) * (.exp (t * (c * I)) - ∑ n ∈ range 11, (t * (c * I)) ^ n / n !))
    (ae_height.mono fun c hc => ?_)).trans_eq (one_mul _)
  --> ⊢ … = ∫ (x_1 : ℝ), ↑(zonal l x_1) * (Complex.exp (↑x * (↑x_1 * I)) * (Complex.exp (↑t * (↑x_1 * I)) - ∑ n ∈ range 11, (↑t * (↑x_1 * I)) ^ n / ↑n !)) ∂heightMeasure
  · simp only [← integral_exp_mul_zonal, taylorWave, ← integral_mul_const]
    --> ⊢ ∫ (c : ℝ), Complex.exp (↑(x + t) * (↑c * I)) * ↑(zonal l c) ∂heightMeasure - ↑√(2 * ↑l + 1) * ∑ n ∈ range 11, ∫ (a : ℝ), Complex.exp (↑x * (↑a * I)) * ((↑a * I) ^ n / ↑n !) * ↑(legendre l a) * ↑t ^ n ∂heightMeasure = …
    rw [← integral_finsetSum _ fun _ _ => integrable_height, ← integral_const_mul,
      ← integral_sub integrable_height integrable_height]
    --> ⊢ ∫ (a : ℝ), Complex.exp (↑(x + t) * (↑a * I)) * ↑(zonal l a) - ↑√(2 * ↑l + 1) * ∑ i ∈ range 11, Complex.exp (↑x * (↑a * I)) * ((↑a * I) ^ i / ↑i !) * ↑(legendre l a) * ↑t ^ i ∂heightMeasure = …
    push_cast [mul_sub, mul_sum, add_mul, Complex.exp_add, zonal]
    --> ⊢ ∫ (a : ℝ), Complex.exp (↑x * (↑a * I)) * Complex.exp (↑t * (↑a * I)) * (↑√(2 * ↑l + 1) * ↑(legendre l a)) - ∑ i ∈ range 11, ↑√(2 * ↑l + 1) * (… * ↑t ^ i) ∂heightMeasure = ∫ (x_1 : ℝ), ↑√(2 * ↑l + 1) * ↑(legendre l x_1) * (Complex.exp (↑x * (↑x_1 * I)) * Complex.exp (↑t * (↑x_1 * I))) - ∑ i ∈ range 11, ↑√(2 * ↑l + 1) * ↑(legendre l x_1) * (Complex.exp (↑x * (↑x_1 * I)) * ((↑t * (↑x_1 * I)) ^ i / ↑i !)) ∂heightMeasure
    congr! 3 <;> [ring; (congr! 1; /-> a✝ : x✝ ∈ range 11  ⊢ ↑√(2 * ↑l + 1) * (Complex.exp (↑x * (↑x✝¹ * I)) * ((↑x✝¹ * I) ^ x✝ / ↑x✝!) * ↑(legendre l x✝¹) * ↑t ^ x✝) = ↑√(2 * ↑l + 1) * ↑(legendre l x✝¹) * (Complex.exp (↑x * (↑x✝¹ * I)) * ((↑t * (↑x✝¹ * I)) ^ x✝ / ↑x✝!)) -/ ring)]
  --> c : ℝ;  hc : c ∈ Set.Icc (-1) 1
  --> ⊢ ‖Complex.exp (↑x * (↑c * I)) * (Complex.exp (↑t * (↑c * I)) - ∑ n ∈ range 11, (↑t * (↑c * I)) ^ n / ↑n !)‖ ≤ 4e-11
  · have small : ‖t * (c * I)‖ ≤ 0.55 := by
      simpa using mul_le_mul ht (abs_le.2 hc) (abs_nonneg c) (by norm_num)
    grw [norm_mul, Complex.exp_bound (small.trans (by norm_num)) (by simp), small]
    --> ⊢ ‖Complex.exp (↑x * (↑c * I))‖ * (0.55 ^ 11 * (↑(Nat.succ 11) * (↑11! * ↑11)⁻¹)) ≤ 4e-11
    norm_num [Complex.norm_exp]

/-- The word for an argument has 46 binary places. -/
theorem abs_argument_sub_le (pos : 0 ≤ x) (le : x ≤ 64 * 1000) :
    |synth_argument x - 2 ^ 46 * x| ≤ 1 := by
  have digits := (@sea_digits_spec 0 62 (x * 0x400000000000 + 0.49997) 0 le_rfl
    (by push_cast; linarith) (by push_cast; linarith)).2
  --> digits : ↑(sea_digits 62 (2 ^ 62 / 2) 0 (x * 70368744177664 + 0.49997)) ≤ x * 70368744177664 + 0.49997 ∧ x * 70368744177664 + 0.49997 ≤ ↑(sea_digits 62 (2 ^ 62 / 2) 0 (x * 70368744177664 + 0.49997)) + 1 + 0
  rw [show 2 ^ 62 / 2 = 0x2000000000000000 by norm_num, ← synth_argument] at digits
  --> digits : ↑(synth_argument x) ≤ x * 70368744177664 + 0.49997 ∧ x * 70368744177664 + 0.49997 ≤ ↑(synth_argument x) + 1 + 0
  exact abs_le.2 ⟨by linarith, by linarith⟩

variable (hl : l < 256)
include hl

theorem norm_sqrt_le : ‖(√(2 * l + 1) : ℂ)‖ ≤ 23 := by
  rw [Complex.norm_of_nonneg (by simp), sqrt_le_left (by simp)]; norm_cast; /-> ⊢ 2 * l + 1 ≤ 23 ^ 2 -/ omega

/-- Taylor's formula for a partial wave about a knot, with the checker's coefficients. -/
theorem abs_wave_sub_le (ht : |t| ≤ 0.55) :
    |wave l (sharp_mid 1 knot + t) - ∑ n ∈ range 11, taylorTerm l knot n * t ^ n| ≤ 4.1e-11 := by
  have power (n) : ‖(t ^ n : ℂ)‖ ≤ 1 := by simpa using pow_le_one₀ (abs_nonneg t) (by linarith)
  have all := norm_add_le_of_le (norm_rayleigh_sub_le (l := l) (x := sharp_mid 1 knot) ht) <|
    norm_mul_le_of_le (norm_sqrt_le hl) <| norm_sum_le_of_le (range 11) fun n _ =>
      norm_mul_le_of_le (@norm_taylorWave_sub_le n l knot) (power n)
  --> all : ‖I ^ l * ↑(rayleigh l (sharp_mid 1 knot + t)) - ↑√(2 * ↑l + 1) * ∑ n ∈ range 11, taylorWave n l (sharp_mid 1 knot) * ↑t ^ n + ↑√(2 * ↑l + 1) * ∑ b ∈ range 11, (taylorWave b l (sharp_mid 1 knot) - I ^ l * ↑(synth_taylor b (l + b) knot)) * ↑t ^ b‖ ≤ 4e-11 + 23 * ∑ b ∈ range 11, 1e-16 * 1
  simp only [sub_mul, sum_sub_distrib, mul_sub, sub_add_sub_cancel, mul_assoc, ← mul_sum] at all
  --> all : ‖… - ↑√(2 * ↑l + 1) * (I ^ l * ∑ i ∈ range 11, ↑(synth_taylor i (l + i) knot) * ↑t ^ i)‖ ≤ 4e-11 + 23 * (1e-16 * ∑ i ∈ range 11, 1)
  rw [mul_left_comm, ← mul_sub, norm_mul, norm_pow, Complex.norm_I, one_pow, one_mul] at all
  --> all : ‖… - ↑√(2 * ↑l + 1) * …‖ ≤ …
  simp only [wave, taylorTerm, mul_assoc, ← mul_sum, ← mul_sub, abs_mul, abs_neg_one_pow, one_mul]
  --> ⊢ |rayleigh l (sharp_mid 1 knot + t) - √(2 * ↑l + 1) * ∑ i ∈ range 11, synth_taylor i (l + i) knot * t ^ i| ≤ 41e-12
  rw [← norm_eq_abs, ← Complex.norm_real]
  --> ⊢ ‖↑(rayleigh l (sharp_mid 1 knot + t) - …)‖ ≤ 41e-12
  push_cast; /-> ⊢ ‖↑(rayleigh l (sharp_mid 1 knot + t)) - ↑√(2 * ↑l + 1) * ∑ x ∈ range 11, ↑(synth_taylor x (l + x) knot) * ↑t ^ x‖ ≤ 41e-12 -/ exact all.trans (by norm_num)

/-- The checker's coefficients hardly exceed 1, since the true ones are partial waves of functions
that are at most 1. -/
theorem abs_taylorTerm_le : |taylorTerm l knot n| ≤ 1.1 := by
  have exact (x) : ‖√(2 * l + 1) * taylorWave n l x‖ ≤ 1 * 1 := by
    refine le_of_eq_of_le (congrArg _ ?_) <| (normLe_zonal l).norm_mean_le
      (g := fun c : ℝ => .exp (x * (c * I)) * ((c * I) ^ n / n !)) (ae_height.mono fun c hc => ?_)
    --> ⊢ ↑√(2 * ↑l + 1) * taylorWave n l x = ∫ (x_1 : ℝ), ↑(zonal l x_1) * (Complex.exp (↑x * (↑x_1 * I)) * ((↑x_1 * I) ^ n / ↑n !)) ∂heightMeasure
    · push_cast [taylorWave, ← integral_const_mul, zonal]; congr! 2; /-> ⊢ ↑√(2 * ↑l + 1) * (Complex.exp (↑x * (↑x✝ * I)) * ((↑x✝ * I) ^ n / ↑n !) * ↑(legendre l x✝)) = ↑√(2 * ↑l + 1) * ↑(legendre l x✝) * (Complex.exp (↑x * (↑x✝ * I)) * ((↑x✝ * I) ^ n / ↑n !)) -/ ring
    --> c : ℝ;  hc : c ∈ Set.Icc (-1) 1  ⊢ ‖Complex.exp (↑x * (↑c * I)) * ((↑c * I) ^ n / ↑n !)‖ ≤ 1
    · simpa [Complex.norm_exp] using div_le_one_of_le₀
        ((pow_le_one₀ (n := n) (abs_nonneg c) (abs_le.2 hc)).trans
          (Nat.one_le_cast.2 n.factorial_pos)) (by simp)
  refine le_trans ?_ <| (norm_sub_le_of_le (exact (sharp_mid 1 knot))
    (norm_mul_le_of_le (norm_sqrt_le hl) (@norm_taylorWave_sub_le n l knot))).trans (by norm_num)
  --> ⊢ |taylorTerm l knot n| ≤ ‖↑√(2 * ↑l + 1) * taylorWave n l (sharp_mid 1 knot) - ↑√(2 * ↑l + 1) * (taylorWave n l (sharp_mid 1 knot) - I ^ l * ↑(synth_taylor n (l + n) knot))‖
  simp [mul_sub, taylorTerm]

/-- Horner's rule for a quarter of Taylor's series doesn't overflow. Each step adds the error of the
argument `t`, and four last bits of its own. -/
theorem isWide_horner {T count : ℕ} (near : IsWide T t 102400) (ht : |t| ≤ 0.55)
    (hn : n + count ≤ 11) :
    letI a := (∑ i ∈ range count, taylorTerm l knot (n + i) * t ^ i) / 4
    |a| ≤ 0.7 ∧ IsWide (synth_horner count n l knot T) a (102404 * count) := by
  induction count generalizing n with
  --> hn : n + 0 ≤ 11
  --> ⊢ |(∑ i ∈ range 0, taylorTerm l knot (n + i) * t ^ i) / 4| ≤ 0.7 ∧ IsWide (synth_horner 0 n l knot T) ((∑ i ∈ range 0, taylorTerm l knot (n + i) * t ^ i) / 4) (102404 * ↑0)
  | zero => norm_num [synth_horner, IsWide]
  | succ count ih =>
    --> ih : ∀ {n : ℕ}, n + count ≤ 11 → |(∑ i ∈ range count, taylorTerm l knot (n + i) * t ^ i) / 4| ≤ 0.7 ∧ IsWide (synth_horner count n l knot T) ((∑ i ∈ range count, taylorTerm l knot (n + i) * t ^ i) / 4) (102404 * ↑count)
    --> hn : n + (count + 1) ≤ 11
    --> ⊢ |(∑ i ∈ range (count + 1), taylorTerm l knot (n + i) * t ^ i) / 4| ≤ 0.7 ∧ IsWide (synth_horner (count + 1) n l knot T) ((∑ i ∈ range (count + 1), taylorTerm l knot (n + i) * t ^ i) / 4) (102404 * ↑(count + 1))
    obtain ⟨size, rest⟩ := @ih (n + 1) (by omega)
    --> size : |(∑ i ∈ range count, taylorTerm l knot (n + 1 + i) * t ^ i) / 4| ≤ 0.7
    --> rest : IsWide (synth_horner count (n + 1) l knot T) ((∑ i ∈ range count, taylorTerm l knot (n + 1 + i) * t ^ i) / 4) (102404 * ↑count)
    have small := abs_taylorTerm_le (knot := knot) (n := n) hl
    --> small : |taylorTerm l knot n| ≤ 1.1
    have term : IsWide (synth_taylor_word l knot n) (taylorTerm l knot n / 4) _ :=
      isWide_wide (by grind [taylorTerm]) (.inl rfl)
    --> term : IsWide (synth_taylor_word l knot n) (taylorTerm l knot n / 4) (2 ^ 0)
    have facts := And.intro (And.intro (rest.mul near) (abs_mul_le size ht))
      (And.intro term.error_le (Nat.cast_le (α := ℝ) |>.2 (show count ≤ 11 by omega)))
    --> facts : (|↑(sea_wide_mul (synth_horner count (n + 1) l knot T) T) - 2 ^ 55 * ((∑ i ∈ range count, taylorTerm l knot (n + 1 + i) * t ^ i) / 4 * t + 1)| ≤ 3 + (102404 * ↑count + 102400) ∧ |(∑ i ∈ range count, taylorTerm l knot (n + 1 + i) * t ^ i) / 4 * t| ≤ 0.7 * 0.55) ∧ |↑(synth_taylor_word l knot n) - 2 ^ 55 * (taylorTerm l knot n / 4 + 1)| ≤ 2 ^ 0 ∧ ↑count ≤ ↑11
    rw [synth_horner, ite_eq_right count.succ_ne_zero, count.add_sub_cancel, sum_range_succ',
      IsWide, ← Nat.cast_le (α := ℝ), cast_tsub]
    simp only [pow_succ t, ← mul_assoc, ← sum_mul, ← add_assoc, add_right_comm n _ 1, add_zero]
    push_cast [abs_le] at facts small ⊢
    --> small : -1.1 ≤ taylorTerm l knot n ∧ taylorTerm l knot n ≤ 1.1  ⊢ (long)
    rw [max_eq_left (by linarith)]
    and_intros <;> linarith

/-- **The checker's fast partial waves** err by at most one last bit, even if the word `X` for their
argument errs by 200 of its own. -/
theorem isWord_wave {X : ℕ} (digits : |X - 2 ^ 46 * x| ≤ 200) :
    IsWord (synth_wave_word l X) (2 ^ 31 * wave l x) 1 := by
  rw [← X.div_add_mod 0x400000000000] at digits
  --> digits : |↑(70368744177664 * (X / 70368744177664) + X % 70368744177664) - 2 ^ 46 * x| ≤ 200
  have lt := X.mod_lt (y := 0x400000000000) (by simp)
  --> lt : X % 70368744177664 < 70368744177664
  rw [synth_wave_word]
  --> ⊢ IsWord (min (synth_round (synth_horner 11 0 l (X / 70368744177664) (18014398509481984 + 512 * (X % 70368744177664))) 36028797018963968 4194304) 4294967295) (2 ^ 31 * wave l x) 1
  generalize X / _ = knot, X % _ = rest at *
  -- The whole part of the argument picks the knot, and its fraction gives the way `t` from there.
  --> knot rest : ℕ;  digits : |↑(70368744177664 * knot + rest) - 2 ^ 46 * x| ≤ 200
  --> lt : rest < 70368744177664
  --> ⊢ IsWord (min (synth_round (synth_horner 11 0 l knot (18014398509481984 + 512 * rest)) 36028797018963968 4194304) 4294967295) (2 ^ 31 * wave l x) 1
  obtain ⟨t, rfl⟩ := add_left_surjective (sharp_mid 1 knot) x
  --> t : ℝ;  digits : |↑(70368744177664 * knot + rest) - 2 ^ 46 * (fun x => sharp_mid 1 knot + x) t| ≤ 200
  --> ⊢ IsWord … (2 ^ 31 * wave l ((fun x => sharp_mid 1 knot + x) t)) 1
  obtain ⟨ht, near⟩ : |t| ≤ 0.55 ∧ IsWide (0x40000000000000 + 512 * rest) t 102400 := by
    rify [IsWide, abs_le, sharp_mid] at lt digits ⊢
    --> lt : ↑rest < 70368744177664
    --> digits : -200 ≤ 70368744177664 * ↑knot + ↑rest - 2 ^ 46 * (1 * (1 / 2 + ↑knot) + t) ∧ 70368744177664 * ↑knot + ↑rest - 2 ^ 46 * (1 * (1 / 2 + ↑knot) + t) ≤ 200
    --> ⊢ (-0.55 ≤ t ∧ t ≤ 0.55) ∧ 18014398509481984 + 512 * ↑rest ≤ 2 ^ 56 ∧ (-1 ≤ t ∧ t ≤ 1) ∧ -102400 ≤ 18014398509481984 + 512 * ↑rest - 2 ^ 55 * (t + 1) ∧ 18014398509481984 + 512 * ↑rest - 2 ^ 55 * (t + 1) ≤ 102400
    and_intros <;> linarith [rest.cast_nonneg (α := ℝ)]
  have both := And.intro (abs_wave_sub_le (knot := knot) hl ht)
    (isWide_horner (knot := knot) hl near ht (zero_add 11).le).2.2.2
  --> both : |wave l (sharp_mid 1 knot + t) - ∑ n ∈ range 11, taylorTerm l knot n * t ^ n| ≤ 41e-12 ∧ |↑(synth_horner 11 0 l knot (18014398509481984 + 512 * rest)) - 2 ^ 55 * ((∑ i ∈ range 11, taylorTerm l knot (0 + i) * t ^ i) / 4 + 1)| ≤ 102404 * ↑11
  refine isWord_clip (by simp) abs_wave_le ?_
  --> ⊢ |(↑… - ↑36028797018963968) / ↑4194304 - 2 ^ 31 * …| ≤ 1 - 1 / 2
  push_cast [zero_add, abs_le] at both ⊢
  --> both : (-41e-12 ≤ … ∧ wave l (sharp_mid 1 knot + t) - ∑ n ∈ range 11, taylorTerm l knot n * t ^ n ≤ 41e-12) ∧ -(102404 * 11) ≤ … - 2 ^ 55 * ((∑ n ∈ range 11, taylorTerm l knot n * t ^ n) / 4 + 1) ∧ ↑(synth_horner 11 0 l knot (18014398509481984 + 512 * rest)) - 2 ^ 55 * ((∑ n ∈ range 11, taylorTerm l knot n * t ^ n) / 4 + 1) ≤ 102404 * 11
  --> ⊢ -(1 - 1 / 2) ≤ (… - 36028797018963968) / 4194304 - 2 ^ 31 * wave l (sharp_mid 1 knot + t) ∧ (↑(synth_horner 11 0 l knot (18014398509481984 + 512 * rest)) - 36028797018963968) / 4194304 - 2 ^ 31 * wave l (sharp_mid 1 knot + t) ≤ 1 - 1 / 2
  constructor <;> linarith

end Jellium.Sharp.Synth

end

end Jellium.Upper.Sharp.Synthesis.Knot

section Jellium.Upper.Sharp.Synthesis.Band

/-!
# Cosine series on the bands, and the moments of plane waves

This is Filon's method. A far plane wave needs hundreds of nodes, but the functions that it
multiplies are short cosine series. So we sum each wave against the cosines, once for all dipoles.

A *family* `f` is a rule for the wave number, and its first nodes `j` form four *bands*. The
certificate gives each node an angle for the cosines, and an *amplitude*, whose square is its weight
here. A *line* of the tables holds one partial wave `L` of the plane wave at one radius.

## Main statements

* `BandChecks.overBand_sqrt_le`: series with small terms have small values.
* `BandChecks.isFactor_moment`: the checker's moments are nearly exact.
-/

open Real Finset Numerics Jellium.Sharp.Sea

noncomputable section

namespace Jellium.Sharp.Synth

/-- A cosine series, at node `j` of family `f`. Its first term counts half. -/
def cosineSum (f N : ℕ) (p : ℕ → ℝ) (j : ℕ) : ℝ := ∑ n ∈ range N, p n * synth_cosine f j n

/-- The sum over the nodes of a band, weighted by their squared amplitudes. -/
def overBand (f band : ℕ) (F : ℕ → ℝ) : ℝ :=
  ∑ i ∈ range (synth_band_size f band),
    synth_amplitude f (synth_band_start f band + i) ^ 2 * F (synth_band_start f band + i)

/-- The moment of partial wave `L` against cosine `n`. -/
def moment (radius f L band n : ℕ) : ℝ :=
  overBand f band fun j => synth_cosine f j n * wave L (synth_number f j * grid_radius radius)

/-- The assertion of `Bands.py`. -/
structure BandChecks : Prop extends AngleChecks where
  /-- Each band has a positive, even number of nodes. Their weights add up to at most 1, and fit
  into words when magnified. The Gram matrix of the cosines is at most 1. -/
  bands : ∀ f < 3, ∀ band < 4, synth_band_start f 4 ≤ synth_nodes f ∧
    synth_band_size f band % 2 = 0 ∧ 0 < synth_band_twins f band ∧ 4 * synth_gram f band 0 0 ≤ 1 ∧
    (∀ j < synth_band_size f band,
      synth_band_twins f band * synth_amplitude f (synth_band_start f band + j) ^ 2 ≤ 0.99) ∧
    psd (2 * synth_terms) fun m n => (if m = n then 1 else 0 : ℕ) - synth_gram f band m n
  numbers : ∀ f < 3, ∀ j < synth_nodes f, 0 < synth_number f j ∧ synth_number f j ≤ 64
  radii : ∀ i < grid_radii, 0 < grid_radius i ∧ grid_radius i ≤ 1000

/-- The tables have a line for partial wave `L` at this radius. -/
structure HasLine (radius L : ℕ) : Prop where
  radius_lt : radius < grid_radii
  listed : L < synth_radius_waves radius
  lt : L < synth_waves

variable {f band radius first L N n j i : ℕ} {F p : ℕ → ℝ}

theorem abs_cosine_le : |synth_cosine f j n| ≤ 1 := by
  rw [synth_cosine]; split_ifs; /-> h✝ : n = 0  ⊢ |1 / 2| ≤ 1 -/ exacts [by norm_num, abs_cos_le_one _]

theorem cosineSum_of_le (h : ∀ i ≥ n, p i = 0) (le : n ≤ N) :
    cosineSum f N p j = cosineSum f n p j :=
  (sum_subset (range_mono le) fun i _ hi => by simp [h i (by simpa using hi)]).symm

theorem band_start_mono (h : band ≤ n) : synth_band_start f band ≤ synth_band_start f n :=
  sum_le_sum_of_subset (range_mono h)

/-- Where the table keeps twin `i` of the moments for a line, a family and a band. -/
theorem synth_moment_eq (hf : f < 3) (hb : band < 4) (hi : i < synth_cap (f * 4 + band)) :
    letI place := first * synth_width + synth_moment_start ((L * 3 + f) * 4 + band) + i
    synth_moment_twin (place % synth_width) = i ∧
    synth_moment place = swapped (synth_moment_factor (first + L) f band) i := by
  have lt : f * 4 + band < 12 := by omega
  have inside : synth_cap_start (f * 4 + band) + i < synth_width :=
    (Nat.add_lt_add_left hi _).trans_le (sum_add_le_sum lt)
  rw [show (L * 3 + f) * 4 + band = L * 12 + (f * 4 + band) by ring, synth_moment_start,
    (two_digits lt L).1, (two_digits lt L).2, ← add_assoc, ← add_mul, add_assoc]
  --> ⊢ synth_moment_twin (((first + L) * synth_width + (synth_cap_start (f * 4 + band) + i)) % synth_width) = i ∧ synth_moment ((first + L) * synth_width + (synth_cap_start (f * 4 + band) + i)) = …
  simp only [synth_moment, synth_moment_twin, synth_moment_band, two_digits inside, two_digits hb,
    count_ended synth_cap_start.eq_1 lt.le hi, Nat.add_sub_cancel_left, swapped, and_self]

/-- Where the table keeps the words for a partial wave, at the nodes of family `f`. -/
theorem HasLine.wave_twin_eq (h : HasLine radius L) (hf : f < 3)
    (hi : i < synth_band_start f 4 / 2) :
    synth_wave_twin (synth_first_line radius + L) (synth_family_start f + i) =
      twins (fun j =>
        synth_wave_word L (synth_argument (synth_number f j * grid_radius radius))) i := by
  simp (disch := omega) only [synth_wave_twin, synth_line_radius, Nat.add_sub_cancel_left, twins,
    count_ended synth_first_line.eq_1 h.radius_lt.le h.listed, synth_phase, ite_eq_left,
    count_ended synth_family_start.eq_1 hf.le hi]

namespace BandChecks

variable (H : BandChecks) (hf : f < 3)
include H hf

/-- A sum over all nodes, if those beyond the bands contribute nothing. -/
theorem sum_nodes (G : ℕ → ℕ → ℝ) :
    (∑ j ∈ range (synth_nodes f),
        if synth_band f j < 4 then synth_amplitude f j ^ 2 * G (synth_band f j) j else 0) =
      ∑ band ∈ range 4, overBand f band (G band) := by
  rw [← sum_subset (range_mono (H.bands f hf 0 four_pos).1) fun j _ hj => ite_eq_right ?_,
    synth_band_start, sum_range_sum]
  --> ⊢ (∑ b ∈ range 4, ∑ i ∈ range (synth_band_size f b), if synth_band f (∑ e ∈ range b, synth_band_size f e + i) < 4 then synth_amplitude f (∑ e ∈ range b, synth_band_size f e + i) ^ 2 * G (synth_band f (∑ e ∈ range b, synth_band_size f e + i)) (∑ e ∈ range b, synth_band_size f e + i) else 0) = …
  · refine sum_congr rfl fun band hb => sum_congr rfl fun i hi => ?_
    --> band : ℕ;  hb : band ∈ range 4;  i : ℕ;  hi : i ∈ range (synth_band_size f band)
    --> ⊢ (if synth_band f (∑ e ∈ range band, synth_band_size f e + i) < 4 then synth_amplitude f (∑ e ∈ range band, synth_band_size f e + i) ^ 2 * G (synth_band f (∑ e ∈ range band, synth_band_size f e + i)) (∑ e ∈ range band, synth_band_size f e + i) else 0) = synth_amplitude f (synth_band_start f band + i) ^ 2 * G band (synth_band_start f band + i)
    rw [mem_range] at hb hi
    --> hb : band < 4;  hi : i < synth_band_size f band
    rw [← synth_band_start, synth_band, count_ended (synth_band_start.eq_1 f) hb.le hi,
      ite_eq_left hb]
  --> j : ℕ;  x✝ : j ∈ range (synth_nodes f);  hj : j ∉ range (synth_band_start f 4)  ⊢ ¬synth_band f j < 4
  · rw [synth_band, sum_congr rfl fun b hb =>
      ite_eq_left ((band_start_mono (mem_range.1 hb)).trans (by simpa using hj))]
    --> ⊢ ¬∑ band ∈ range 4, 1 < 4
    simp

variable (hb : band < 4)
include hb

theorem abs_overBand_le (h : ∀ j, |F j| ≤ 1) : |overBand f band F| ≤ 1 := by
  refine (abs_sum_mul_le fun _ _ => h _).trans (le_of_eq_of_le ?_ (H.bands f hf band hb).2.2.2.1)
  --> ⊢ ∑ n ∈ range (synth_band_size f band), |synth_amplitude f (synth_band_start f band + n) ^ 2| = 4 * synth_gram f band 0 0
  simp only [synth_gram, synth_cosine, ite_true, abs_sq, ← sum_mul]
  --> ⊢ ∑ x ∈ range (synth_band_size f band), synth_amplitude f (synth_band_start f band + x) ^ 2 = 4 * ((∑ i ∈ range (synth_band_size f band), synth_amplitude f (synth_band_start f band + i) ^ 2) * (1 / 2 * (1 / 2)))
  ring

/-- Take several series, with the terms `e l`, and the norm of their values at each node. Its
weighted sum over a band is at most the norm of all the terms. -/
theorem overBand_sqrt_le (s : Finset ℕ) (e : ℕ → ℕ → ℝ) :
    overBand f band (fun j => √(∑ l ∈ s, cosineSum f (2 * synth_terms) (e l) j ^ 2)) ≤
      √(∑ l ∈ s, ∑ n ∈ range (2 * synth_terms), e l n ^ 2) := by
  have total := le_of_abs_le (H.abs_overBand_le hf hb (F := fun _ => 1) (by simp))
  -- The assertion on the Gram matrix bounds the mean square of each series.
  --> total : (overBand f band fun x => 1) ≤ 1
  have bessel (p : ℕ → ℝ) : overBand f band (cosineSum f (2 * synth_terms) p · ^ 2) ≤
      ∑ n ∈ range (2 * synth_terms), p n ^ 2 := by
    have := (H.bands f hf band hb).2.2.2.2.2 p
    simp only [mul_sub, sub_mul, sum_sub_distrib, sub_nonneg] at this
    --> this : ∑ x ∈ range (2 * synth_terms), ∑ x_1 ∈ range (2 * synth_terms), p x * synth_gram f band x x_1 * p x_1 ≤ ∑ x ∈ range (2 * synth_terms), ∑ x_1 ∈ range (2 * synth_terms), p x * ↑(if x = x_1 then 1 else 0) * p x_1
    convert this using 1
    --> ⊢ … = ∑ x ∈ range (2 * synth_terms), ∑ x_1 ∈ range (2 * synth_terms), p x * synth_gram f band x x_1 * p x_1
    · simp only [overBand, cosineSum, synth_gram, sq, mul_sum, sum_mul,
        sum_comm (s := range (synth_band_size _ _))]
      congr! 3; /-> a✝² : x✝² ∈ range (2 * synth_terms);  a✝¹ : x✝¹ ∈ range (2 * synth_terms);  a✝ : x✝ ∈ range (synth_band_size f band)  ⊢ (long) -/ ring
    --> ⊢ … = ∑ x ∈ range (2 * synth_terms), ∑ x_1 ∈ range (2 * synth_terms), p x * ↑(if x = x_1 then 1 else 0) * p x_1
    · exact sum_congr rfl fun n hn => by simp [mem_range.1 hn, sq]
  unfold overBand at *
  --> total : ∑ i ∈ range (synth_band_size f band), synth_amplitude f (synth_band_start f band + i) ^ 2 * (fun x => 1) (synth_band_start f band + i) ≤ 1
  --> bessel : ∀ (p : ℕ → ℝ), ∑ i ∈ range (synth_band_size f band), synth_amplitude f (synth_band_start f band + i) ^ 2 * (fun x => …) (synth_band_start f band + i) ≤ …
  --> ⊢ ∑ i ∈ range (synth_band_size f band), synth_amplitude f (synth_band_start f band + i) ^ 2 * (fun j => …) (synth_band_start f band + i) ≤ …
  grw [← sum_le_sum fun l _ => bessel (e l), sum_comm]
  -- The weights add up to at most 1, so the mean is at most the root mean square.
  --> ⊢ … ≤ √(∑ y ∈ range (synth_band_size f band), ∑ x ∈ s, synth_amplitude f (synth_band_start f band + y) ^ 2 * (fun x_1 => cosineSum f (2 * synth_terms) (e x) x_1 ^ 2) (synth_band_start f band + y))
  refine le_sqrt_of_sq_le ((sum_sq_le_sum_mul_sum_of_sq_le_mul _ (fun _ _ => by positivity)
    (fun _ _ => by positivity) fun _ _ => ?_).trans (mul_le_of_le_one_left (by positivity) total))
  --> x✝ : x✝¹ ∈ range (synth_band_size f band)
  --> ⊢ (synth_amplitude f (synth_band_start f band + x✝¹) ^ 2 * … (synth_band_start f band + x✝¹)) ^ 2 ≤ synth_amplitude f (synth_band_start f band + x✝¹) ^ 2 * (fun x => 1) (synth_band_start f band + x✝¹) * ∑ x ∈ s, synth_amplitude f (synth_band_start f band + x✝¹) ^ 2 * … (synth_band_start f band + x✝¹)
  rw [mul_pow, sq_sqrt (by positivity), ← mul_sum]
  --> ⊢ (… ^ 2) ^ 2 * ∑ l ∈ s, cosineSum f (2 * synth_terms) (e l) (synth_band_start f band + x✝¹) ^ 2 ≤ … * (… * ∑ i ∈ s, (fun x => cosineSum f (2 * synth_terms) (e i) x ^ 2) (synth_band_start f band + x✝¹))
  exact le_of_eq (by ring)

theorem abs_moment_le : |moment radius f L band n| ≤ 1 :=
  H.abs_overBand_le hf hb fun _ => (abs_mul_le abs_cosine_le abs_wave_le).trans_eq (one_mul 1)

/-- **The table of the moments** holds fine factors, which err by at most 1.52 units. -/
theorem isFactor_moment (h : HasLine radius L) :
    IsFactor synth_fine (synth_moment_factor (synth_first_line radius + L) f band n)
      (moment radius f L band n) 1.52 := by
  obtain ⟨nodes, even, pos, -, small, -⟩ := H.bands f hf band hb
  --> nodes : synth_band_start f 4 ≤ synth_nodes f;  even : synth_band_size f band % 2 = 0
  --> pos : 0 < synth_band_twins f band
  --> small : ∀ j < synth_band_size f band, ↑(synth_band_twins f band) * synth_amplitude f (synth_band_start f band + j) ^ 2 ≤ 0.99
  have first : synth_band_start f band % 2 = 0 := Nat.mod_eq_zero_of_dvd (dvd_sum fun b lt =>
    Nat.dvd_of_mod_eq_zero (H.bands f hf b ((mem_range.1 lt).trans hb)).2.1)
  have last := band_start_mono (f := f) hb
  --> last : synth_band_start f band.succ ≤ synth_band_start f 4
  rw [synth_band_start, sum_range_succ, ← synth_band_start] at last
  --> last : synth_band_start f band + synth_band_size f band ≤ synth_band_start f 4
  have size : synth_band_size f band = 2 * synth_band_twins f band := by
    rw [synth_band_twins]; /-> ⊢ synth_band_size f band = 2 * (synth_band_size f band / 2) -/ omega
  have total := le_of_abs_le (H.abs_overBand_le hf hb (F := fun _ => 1) (by simp))
  -- The weights `a` are magnified by `count`, so that their rounding doesn't add up.
  --> total : (overBand f band fun x => 1) ≤ 1
  set count := synth_band_twins f band with hc
  set start := synth_band_start f band with hs
  let a (i) := count * synth_amplitude f (start + i) ^ 2 * synth_cosine f (start + i) n
  let x (i) := synth_number f (start + i) * grid_radius radius
  let v (i) := synth_word (a i)
  let w (i) := synth_wave_word L (synth_argument (x i))
  have hw (i) (hi : i < 2 * count) : IsWord (w i) (2 ^ 31 * wave L (x i)) 1 :=
    have k := H.numbers f hf (start + i) (by omega)
    have r := H.radii _ h.radius_lt
    isWord_wave (h.lt.trans H.waves) <|
      (abs_argument_sub_le (mul_pos k.1 r.1).le (mul_le_mul k.2 r.2 r.1.le (by simp))).trans
        (by simp)
  have product := totals_dot (A := synth_weight_twin f band n) (k := count) (v := v) (w := w)
    (B := (synth_wave_twin (synth_first_line radius + L) <| synth_family_start f + start / 2 + ·))
    (fun i hi => ite_eq_left hi) (fun i hi => by
      --> i : ℕ;  hi : i < count
      --> ⊢ synth_wave_twin (synth_first_line radius + L) (synth_family_start f + start / 2 + i) = twins w i
      rw [add_assoc, h.wave_twin_eq hf (by omega), twins,
        show 2 * (start / 2 + i) = start + 2 * i by omega]
      --> ⊢ synth_twin (synth_wave_word L (synth_argument (synth_number f (start + 2 * i) * grid_radius radius))) (synth_wave_word L (synth_argument (synth_number f (start + 2 * i + 1) * grid_radius radius))) = twins w i
      rfl)
    (fun _ _ => (synth_word_spec _).1) fun i hi => isWord_self (hw i hi).lt
  -- Both factors of each term are rounded.
  --> product : Totals count (dot (synth_weight_twin f band n) (fun x => synth_wave_twin (synth_first_line radius + L) (synth_family_start f + start / 2 + x)) count) (∑ n ∈ range (2 * count), bits (v n) * word (w n)) ((∑ n ∈ range (2 * count), |bits (v n)|) * (0 / 2 ^ 31))
  have slips :
      |∑ i ∈ range (2 * count), (bits (v i) * word (w i) - 2 ^ 31 * (a i * wave L (x i)))| ≤
        ∑ i ∈ range (2 * count), (0.51 + count * synth_amplitude f (start + i) ^ 2) := by
    refine (abs_sum_le_sum_abs _ _).trans (sum_le_sum fun i hi => ?_)
    --> i : ℕ;  hi : i ∈ range (2 * count)
    --> ⊢ |bits (v i) * word (w i) - 2 ^ 31 * (a i * wave L (x i))| ≤ 0.51 + ↑count * synth_amplitude f (start + i) ^ 2
    rw [mem_range] at hi
    --> hi : i < 2 * count
    have ha : |a i| ≤ count * synth_amplitude f (start + i) ^ 2 :=
      (abs_mul_le (abs_of_nonneg (by positivity)).le abs_cosine_le).trans_eq (mul_one _)
    have := abs_le.1
      (abs_mul_le (isWord_of_small (ha.trans (small i (by omega)))).near (abs_word_le (hw i hi).lt))
    --> this : -(0.51 * 1) ≤ (bits (synth_word (a i)) - 2 ^ 31 * a i) * word (w i) ∧ (bits (synth_word (a i)) - 2 ^ 31 * a i) * word (w i) ≤ 0.51 * 1
    have := abs_le.1 (abs_mul_le ha (bits_eq _ ▸ (hw i hi).near))
    --> this : -(↑count * synth_amplitude f (start + i) ^ 2 * 1) ≤ a i * (2 ^ 31 * word (w i) - 2 ^ 31 * wave L (x i)) ∧ a i * (2 ^ 31 * word (w i) - 2 ^ 31 * wave L (x i)) ≤ ↑count * synth_amplitude f (start + i) ^ 2 * 1
    exact abs_le.2 ⟨by linarith, by linarith⟩
  have same : ∑ i ∈ range (2 * count), a i * wave L (x i) = count * moment radius f L band n := by
    simp only [moment, overBand, size, mul_sum, a, x, mul_assoc, start]
  simp only [overBand, size, mul_one, ← hs] at total
  --> total : ∑ x ∈ range (2 * count), synth_amplitude f (start + x) ^ 2 ≤ 1
  simp only [sum_sub_distrib, sum_add_distrib, ← mul_sum, same, sum_const, card_range,
    nsmul_eq_mul] at slips
  --> slips : |∑ x ∈ range (2 * count), bits (v x) * word (w x) - 2 ^ 31 * (↑count * moment radius f L band n)| ≤ ↑(2 * count) * 0.51 + ↑count * ∑ i ∈ range (2 * count), synth_amplitude f (start + i) ^ 2
  grw [total] at slips
  -- Finally we divide the total by `count`, and round it.
  --> slips : … ≤ ↑(2 * count) * 0.51 + ↑count * 1
  simp only [synth_moment_factor, ← hc, ← hs]
  --> ⊢ IsFactor synth_fine (min (synth_round (∑ x ∈ range count, sea_twin_mul (synth_weight_twin f band n x) (synth_wave_twin (synth_first_line radius + L) (synth_family_start f + start / 2 + x))) (4503599627370496 * count) (2097152 * count) - synth_fine) (2 * synth_fine)) (moment radius f L band n) 1.52
  rw [Totals, dot] at product
  --> product : |(↑(∑ n_1 ∈ range count, sea_twin_mul (synth_weight_twin f band n n_1) (synth_wave_twin (synth_first_line radius + L) (synth_family_start f + start / 2 + n_1))) - 2 ^ 52 * ↑count) / 2 ^ 20 - ∑ n ∈ range (2 * count), bits (v n) * word (w n)| ≤ … * (0 / 2 ^ 31) + ↑count / 2 ^ 19
  generalize ∑ i ∈ range count, sea_twin_mul _ _ = t at product ⊢
  --> t : ℕ;  product : |(↑t - 2 ^ 52 * ↑count) / 2 ^ 20 - …| ≤ …
  --> ⊢ IsFactor synth_fine (min (synth_round t (4503599627370496 * count) (2097152 * count) - synth_fine) (2 * synth_fine)) (moment radius f L band n) 1.52
  refine isFactor_clip (by omega) (H.abs_moment_le hf hb) ?_
  --> ⊢ |(↑t - ↑(4503599627370496 * count)) / ↑(2097152 * count) - 2 ^ 30 * moment radius f L band n| ≤ 1.52 - 1 / 2
  rw [abs_le, le_sub_iff_add_le, sub_le_iff_le_add, le_div_iff₀ (by simpa), div_le_iff₀ (by simpa)]
  --> ⊢ (-(1.52 - 1 / 2) + 2 ^ 30 * moment radius f L band n) * ↑(2097152 * count) ≤ ↑t - ↑(4503599627370496 * count) ∧ ↑t - ↑(4503599627370496 * count) ≤ (1.52 - 1 / 2 + 2 ^ 30 * moment radius f L band n) * ↑(2097152 * count)
  push_cast [abs_le] at slips product ⊢
  --> slips : -(2 * ↑count * 0.51 + ↑count * 1) ≤ … ∧ ∑ x ∈ range (2 * count), bits (v x) * word (w x) - 2 ^ 31 * (↑count * moment radius f L band n) ≤ 2 * ↑count * 0.51 + ↑count * 1
  --> product : -(… + ↑count / 2 ^ 19) ≤ (↑t - 2 ^ 52 * ↑count) / 2 ^ 20 - ∑ n ∈ range (2 * count), bits (v n) * word (w n) ∧ (↑t - 2 ^ 52 * ↑count) / 2 ^ 20 - ∑ n ∈ range (2 * count), bits (v n) * word (w n) ≤ (∑ n ∈ range (2 * count), |bits (v n)|) * (0 / 2 ^ 31) + ↑count / 2 ^ 19
  --> ⊢ … * (2097152 * ↑count) ≤ ↑t - 4503599627370496 * ↑count ∧ ↑t - 4503599627370496 * ↑count ≤ … * (2097152 * ↑count)
  constructor <;> linarith

end BandChecks

end Jellium.Sharp.Synth

end

end Jellium.Upper.Sharp.Synthesis.Band

section Jellium.Upper.Sharp.Synthesis.Task

/-!
# What the synthesis computes

At each node of the grid we need fifteen *overlaps* `ν ∫ f g`, where the axial function `f` moves
with one dipole, and `g` with the other. This folder computes them in fixed point. If the dipoles
have the distance `r`, the polar angles `α` and `β`, and the relative azimuth `φ`, then an overlap
is

    ∑_m cos m φ  ∑_k P_km(β)  ∑_l P_lm(α)  ∑_L C(l, k, L, m)  ∫ dq f_l(q) g_k(q) j_L(q r),

with Legendre's functions, Gaunt's coefficients and Bessel's functions. From right to left, these
sums bring in one coordinate after another, so only the leftmost is needed at every node.

The functions `f` and `g` are *sources*, and the certificate approximates them by short cosine
series, their *fits*. A *task* is one overlap for a range of distances. It may be a sum of a few
such products, which we call its *factors*. At each node we get it as a *twin*, a complex number
with two words of 32 bits. Its error is the same for the whole *block* of nodes with one distance.

* `Twin`, `Cross` and `Strand` have the dot products of integers.
* `Overlap` replaces the integral over `q` by a sum, and `Fit` the sources by their fits.
* `Convolution` and `Row` multiply two fits, and `Knot` and `Band` supply the Bessel functions.
* `Tripolar` proves the angular part of the formula, and `Angle` finds its factors in the tables.
  `Middle` and `End` apply it to the grids about the middles and about two ends.
* `TaskBlock` does the sum over `L`, `Spectrum` those over `l` and `k`, and `Azimuth` that over `m`,
  which `Mass` bounds for all `φ` at once.
* `Zone` and `GridBlock` identify all this with the checker's loops, and `Main` adds up the errors.
-/

open Finset Numerics Jellium.Math Jellium.Kick Jellium.Dipoles Jellium.Sharp.Sea
open scoped ComplexInnerProductSpace

noncomputable section

namespace Jellium.Sharp.Synth

/-- The complex number that a twin stands for. -/
def twinValue (x : ℕ) : ℂ := ⟨word (sea_half x 0), word (sea_half x 1)⟩

/-- The twin `x`, times the range of the task, is within `ε` of `z`. -/
structure Stands (task x : ℕ) (z : ℂ) (ε : ℝ) : Prop where
  lt : x < 2 ^ 64
  near : ‖z - synth_range task * twinValue x‖ ≤ ε

/-- Table `t`, conjugated (1), negated (2) and filtered (4) as the bits of `kind` say. The filter
removes the part of an orbital that lies in the sea, and multiplies a field by the structure
factor. -/
def sourceVec (t kind : ℕ) : Orbital :=
  (-1 : ℂ) ^ (kind / 2) • (inversion ^ kind)
    (if kind < 4 then tableVec t
      else if sea_first_panel t = 0 then (1 - 𝐏) (tableVec t) else structureOp (tableVec t))

/-- The source of a fit, for the upright dipole. -/
def fitVec (fit : ℕ) : Orbital := sourceVec (synth_source fit) (synth_kind fit)

/-- The motion `g` takes an upright dipole to one with the middle `r` and the axis `n`. -/
def Places (g : RigidMotion) (r n : Space) : Prop := ∀ t : ℝ, g (t • Dir.up) = r + t • n

/-- The integral `ν ∫ f g`, summed over the factors of a task, for dipoles moved by `g` and `h`. -/
def taskOverlap (task : ℕ) (g h : RigidMotion) : ℂ :=
  ∑ c ∈ range (synth_factors task),
    ⟪bar (transport g (fitVec (synth_fit task c 0))), transport h (fitVec (synth_fit task c 1))⟫

end Jellium.Sharp.Synth

end

end Jellium.Upper.Sharp.Synthesis.Task

section Jellium.Upper.Sharp.Synthesis.Fit

/-!
# The distance of a fit from its source

The fits are data, so the checker measures their residuals at each node. About the middle of a
dipole that is a sum of squares. About an end, the source has a further plane wave, and we integrate
its product with the fit by Gauss's rule.

At a node `j` of the wave number, a source and its fit are functions of the cosine between the wave
vector and the axis. Their norms are root mean squares over that cosine.

## Main statements

* `fitted_middle` and `fitted_end`: the checker's residuals are right.
* `norm_taskSum_sub_le`: what they cost an overlap.
-/

open MeasureTheory Real Finset Numerics Jellium.Math Jellium.Sharp.Sea
open Complex (I)
open scoped Shortcuts ComplexConjugate

noncomputable section

namespace Jellium.Sharp.Synth

variable (fit j : ℕ)

/-- The partial waves of the source of a fit, at node `j`. -/
def sourceWave : ℕ → ℝ :=
  synth_source_wave (synth_fit_family fit) (synth_source fit) (synth_kind fit) j

/-- The source of a fit at node `j`, as a function of the cosine. -/
def sourceSum : ℝ → ℂ :=
  zonalSum (synth_source_degrees (synth_fit_family fit) (synth_source fit)) (sourceWave fit j ·)

/-- The source of a fit at node `j`, if the origin is at an end of its dipole. -/
def shiftedSum (c : ℝ) : ℂ :=
  conj (axialWave (shell_length (synth_end fit - 1) / 2 * synth_number (synth_fit_family fit) j)
    c) * sourceSum fit j c

/-- The function that a fit about the middle has at node `j`. -/
def fitSum : ℝ → ℂ := zonalSum (synth_degrees fit) (synth_fit_wave fit j ·)

/-- The complex partial waves of a fit about an end. -/
def endWave (l : ℕ) : ℂ := ⟨synth_fit_wave fit j (2 * l), synth_fit_wave fit j (2 * l + 1)⟩

/-- The function that a fit about an end has at node `j`. -/
def endSum : ℝ → ℂ := zonalSum (synth_degrees fit / 2) (endWave fit j)

/-- `G` has the norm of the fit, and is within its residual of `F`. -/
structure Fitted (F G : ℝ → ℂ) : Prop where
  left : Continuous F
  right : Continuous G
  norm : NormLe heightMeasure G (synth_norm fit j)
  near : NormLe heightMeasure (fun c => F c - G c) (synth_residual fit j)

variable {fit j} {f g : ℝ → ℂ} {A B C x η X : ℝ} {L K q : ℕ} {a b : ℕ → ℂ}

@[fun_prop] theorem continuous_sourceSum : Continuous (sourceSum fit j) := continuous_zonalSum

theorem fit_wave_eq_zero (h : synth_degrees fit ≤ L) : synth_fit_wave fit j L = 0 :=
  ite_eq_right (by omega)

theorem zonalSum_of_le (h : ∀ l ≥ L, a l = 0) (le : L ≤ K) : zonalSum L a = zonalSum K a :=
  funext fun _ => sum_subset (range_mono le) fun l _ hl => by simp [h l (by simpa using hl)]

/-- The law of cosines. If `p` holds, we don't trouble to compute the angle. -/
theorem normLe_sub_of_inner (hf : NormLe heightMeasure f A) (hg : NormLe heightMeasure g B)
    (p : Prop) [Decidable p] (h : C ≤ (∫ c, conj (f c) * g c ∂heightMeasure).re) :
    NormLe heightMeasure (fun c => f c - g c) √(A ^ 2 + B ^ 2 - 2 * if p then -(A * B) else C) := by
  split_ifs
  --> h✝ : p  ⊢ NormLe heightMeasure (fun c => f c - g c) √(A ^ 2 + B ^ 2 - 2 * -(A * B))
  · exact (hf.sub hg).mono (le_sqrt_of_sq_le (le_of_eq (by ring)))
  --> h✝ : ¬p  ⊢ NormLe heightMeasure (fun c => f c - g c) √(A ^ 2 + B ^ 2 - 2 * C)
  have cross := hf.conjugate.integrable_mul hg
  --> cross : Integrable (fun x => (starRingEnd ℂ) (f x) * g x) heightMeasure
  refine .of_sq_le (hf.sub hg).memLp.aestronglyMeasurable
    ((hf.integrable_sq.add hg.integrable_sq).sub (cross.re.const_mul 2))
    (.of_forall fun c => le_of_eq (by simp [Complex.sq_norm, Complex.normSq_apply]; ring)) ?_
  --> ⊢ ∫ (x : ℝ), (((fun x => ‖f x‖ ^ 2) + fun x => ‖g x‖ ^ 2) - fun x => 2 * RCLike.re ((starRingEnd ℂ) (f x) * g x)) x ∂heightMeasure ≤ A ^ 2 + B ^ 2 - 2 * C
  grw [integral_sub' (hf.integrable_sq.add hg.integrable_sq) (cross.re.const_mul 2),
    integral_add' hf.integrable_sq hg.integrable_sq, integral_const_mul, integral_re cross,
    hf.integral_le, hg.integral_le, h]
  --> ⊢ A ^ 2 + B ^ 2 - 2 * RCLike.re (∫ (x : ℝ), (starRingEnd ℂ) (f x) * g x ∂heightMeasure) ≤ A ^ 2 + B ^ 2 - 2 * (∫ (c : ℝ), (starRingEnd ℂ) (f c) * g c ∂heightMeasure).re
  rfl

/-- At complex angles, a Legendre series grows no faster than its highest degree. -/
theorem hasExpType_zonalSum (hη : 0 < η) (L : ℕ) (a : ℕ → ℂ) :
    HasExpType η L (L * √(∑ l ∈ range L, ‖a l‖ ^ 2)) fun θ => zonalSum L a (cos θ) := by
  refine (HasExpType.sum hη fun l (hl : l ∈ range L) => HasExpType.const_mul (M := √(2 * l + 1))
    (c := a l) (f := fun θ => zonal l (cos θ)) ?_ le_rfl).mono le_rfl ?_
  --> l : ℕ;  hl : l ∈ range L  ⊢ HasExpType η ↑L √(2 * ↑l + 1) fun θ => ↑(zonal l (cos θ))
  · obtain ⟨p, degree, e⟩ := (isPolynomial_zonal l).mono (mem_range_le hl)
    --> p : Polynomial ℝ;  degree : p.natDegree ≤ L;  e : ∀ (x : ℝ), Polynomial.eval x p = zonal l x
    exact (HasExpType.of_polynomial (m := 0) (c := 1) hη degree (by simp [e]) fun θ => by
      --> θ : ℝ  ⊢ ‖↑(zonal l (cos θ))‖ ≤ √(2 * ↑l + 1)
      simpa [sea_harmonic_zero] using abs_harmonic_le l.zero_le (cos_mem_Icc θ)).mono
      (by simp) le_rfl
  --> ⊢ ∑ i ∈ range L, ‖a i‖ * √(2 * ↑i + 1) ≤ ↑L * √(∑ l ∈ range L, ‖a l‖ ^ 2)
  have odds : ∑ l ∈ range L, √(2 * l + 1) ^ 2 = (L : ℝ) ^ 2 :=
    sum_range_induction _ (fun L => (L : ℝ) ^ 2) (by simp) _ fun l _ => by
      --> l : ℕ;  x✝ : l < L  ⊢ ↑(l + 1) ^ 2 = ↑l ^ 2 + √(2 * ↑l + 1) ^ 2
      rw [sq_sqrt (by positivity)]; push_cast; /-> ⊢ (↑l + 1) ^ 2 = ↑l ^ 2 + (2 * ↑l + 1) -/ ring
  grw [sum_mul_le_sqrt_mul_sqrt, odds, sqrt_sq L.cast_nonneg, mul_comm]

/-- At complex angles, a plane wave grows like a polynomial whose degree is about its argument. -/
theorem hasExpType_axialWave (hη : 0 < η) (h : |x| ≤ X) :
    HasExpType η (X * (sinh η / η)) 1 fun θ => axialWave x (cos θ) :=
  ((Jellium.Math.hasExpType_fourierWave (sinh_pos_iff.2 hη)
    ((Dir.up.norm_smul x).trans_le h) Dir.up.norm).comp_cos
    ((abs_nonneg x).trans h) one_pos hη (one_mul _)).congr fun θ => by
      --> ⊢ fourierWave ((1 * cos θ) • ↑Dir.up) (x • ↑Dir.up) = axialWave x (cos θ)
      simp [fourierWave, axialWave, inner_smul_left, inner_smul_right, mul_assoc]

theorem normLe_real (L : ℕ) (a : ℕ → ℝ) :
    NormLe heightMeasure (zonalSum L (a ·)) √(∑ l ∈ range L, a l ^ 2) := by
  simpa using normLe_zonalSum L (a ·)

/-- A Legendre series at `±c`, from its even and its odd part. -/
theorem sum_zonal_parity (L : ℕ) (a : ℕ → ℝ) (c : ℝ) :
    letI part (p) := ∑ h ∈ range ((L + 1 - p) / 2), a (2 * h + p) * zonal (2 * h + p) c
    ∑ l ∈ range L, a l * zonal l c = part 0 + part 1 ∧
    ∑ l ∈ range L, a l * zonal l (-c) = part 0 - part 1 := by
  have e (p) (hp : p < 2) := sum_parity hp L fun l => a l * zonal l c
  --> e : ∀ p < 2, ∑ h ∈ range ((L + 1 - p) / 2), a (2 * h + p) * zonal (2 * h + p) c = ∑ l ∈ range L, if l % 2 = p then a l * zonal l c else 0
  simp only [e 0 two_pos, e 1 one_lt_two, ← sum_add_distrib, ← sum_sub_distrib, zonal_neg]
  --> ⊢ ∑ l ∈ range L, a l * zonal l c = ∑ x ∈ range L, ((if x % 2 = 0 then a x * zonal x c else 0) + if x % 2 = 1 then a x * zonal x c else 0) ∧ ∑ x ∈ range L, a x * ((-1) ^ x * zonal x c) = ∑ x ∈ range L, ((if x % 2 = 0 then a x * zonal x c else 0) - if x % 2 = 1 then a x * zonal x c else 0)
  constructor <;> congr! 1 with l <;> rcases l.mod_two_eq_zero_or_one with h | h <;>
    simp [h, neg_one_pow_eq_pow_mod_two l]

/-- **A fit about the middle** is within `synth_residual` of its source, by Parseval's identity. -/
theorem fitted_middle (h : synth_end fit = 0) : Fitted fit j (sourceSum fit j) (fitSum fit j) := by
  refine ⟨continuous_zonalSum, continuous_zonalSum, normLe_real _ _, ?_⟩
  --> ⊢ NormLe heightMeasure (fun c => sourceSum fit j c - fitSum fit j c) (synth_residual fit j)
  simp only [synth_residual, h, ite_true]
  refine normLe_sub_of_inner (normLe_real _ _) (normLe_real _ _) _ ?_
  --> ⊢ ∑ x ∈ range (synth_source_degrees (synth_fit_family fit) (synth_source fit)), synth_source_wave (synth_fit_family fit) (synth_source fit) (synth_kind fit) j x * synth_fit_wave fit j x ≤ (∫ (c : ℝ), (starRingEnd ℂ) (zonalSum (synth_source_degrees (synth_fit_family fit) (synth_source fit)) (fun x => ↑(sourceWave fit j x)) c) * zonalSum (synth_degrees fit) (fun x => ↑(synth_fit_wave fit j x)) c ∂heightMeasure).re
  simp only [mul_comm (conj _)]
  --> ⊢ … ≤ (∫ (c : ℝ), … * (starRingEnd ℂ) (zonalSum (synth_source_degrees (synth_fit_family fit) (synth_source fit)) (fun x => ↑(sourceWave fit j x)) c) ∂heightMeasure).re
  simp only [conj_zonalSum, integral_mul_zonalSum continuous_zonalSum, Complex.re_sum]
  --> ⊢ … ≤ ∑ i ∈ range …, ((starRingEnd ℂ) ↑(sourceWave fit j i) * ∫ (c : ℝ), zonalSum (synth_degrees fit) (fun x => ↑(synth_fit_wave fit j x)) c * ↑(zonal i c) ∂heightMeasure).re
  refine sum_le_sum fun l _ => ?_
  --> l : ℕ;  x✝ : l ∈ range (synth_source_degrees (synth_fit_family fit) (synth_source fit))
  --> ⊢ synth_source_wave (synth_fit_family fit) (synth_source fit) (synth_kind fit) j l * synth_fit_wave fit j l ≤ ((starRingEnd ℂ) ↑(sourceWave fit j l) * ∫ (c : ℝ), … * ↑(zonal l c) ∂heightMeasure).re
  rw [zonalSum_of_le (fun _ h => by simp [fit_wave_eq_zero h]) (le_max_left _ (l + 1)),
    integral_zonalSum_mul (by omega)]
  --> ⊢ … ≤ (… * ↑(synth_fit_wave fit j l)).re
  simp [sourceWave]

/-- **A fit about an end** is within `synth_residual` of its shifted source. -/
theorem fitted_end (h : synth_end fit ≠ 0) (even : synth_degrees fit % 2 = 0)
    (rule : IsGauss (synth_polar_rule (synth_polar fit))) :
    Fitted fit j (shiftedSum fit j) (endSum fit j) := by
  have norm : √(∑ l ∈ range (synth_degrees fit / 2), ‖endWave fit j l‖ ^ 2) = synth_norm fit j := by
    conv_rhs => rw [synth_norm, show synth_degrees fit = 2 * (synth_degrees fit / 2) by omega,
      sum_range_pairs]
    --> ⊢ … = √(∑ i ∈ range (synth_degrees fit / 2), (synth_fit_wave fit j (2 * i) ^ 2 + synth_fit_wave fit j (2 * i + 1) ^ 2))
    simp only [Complex.sq_norm, endWave, Complex.normSq_mk, ← sq]
  have continuous : Continuous (shiftedSum fit j) := by unfold shiftedSum; /-> ⊢ Continuous fun c => (starRingEnd ℂ) (axialWave (shell_length (synth_end fit - 1) / 2 * synth_number (synth_fit_family fit) j) c) * sourceSum fit j c -/ fun_prop
  refine ⟨continuous, continuous_zonalSum, norm ▸ normLe_zonalSum _ _, ?_⟩
  --> ⊢ NormLe heightMeasure (fun c => shiftedSum fit j c - endSum fit j c) (synth_residual fit j)
  simp only [synth_residual, ← synth_norm.eq_1, h, ite_false]
  refine normLe_sub_of_inner
    (((normLe_real _ (sourceWave fit j)).of_le continuous.aestronglyMeasurable zero_le_one
      (by simp [shiftedSum, sourceSum])).mono (one_mul _).le)
    (norm ▸ normLe_zonalSum _ _) _ ?_
  -- The law of cosines needs their inner product, which Gauss's rule all but gives.
  have error := rule.norm_sub_le (f := fun c => conj (shiftedSum fit j c) * endSum fit j c)
    (((hasExpType_axialWave one_pos le_rfl).conjugate.mul
      (hasExpType_zonalSum one_pos _ _)).conjugate.mul
      (hasExpType_zonalSum one_pos _ _)) (by positivity)
  have error := sub_le_comm.1 ((Complex.re_le_norm _).trans ((norm_sub_rev _ _).trans_le error))
  refine le_of_eq_of_le (congrArg₂ _ ?_ ?_) error
  · have sample (x c : ℝ) (L) :
        (conj (conj (axialWave x c) * zonalSum L (sourceWave fit j ·) c) * endSum fit j c).re =
          (∑ l ∈ range L, sourceWave fit j l * zonal l c) *
            letI part (p) :=
              ∑ l ∈ range (synth_degrees fit / 2), synth_fit_wave fit j (2 * l + p) * zonal l c
            cos (x * c) * part 0 + sin (x * c) * part 1 := by
      simp [axialWave, Complex.exp_re, Complex.exp_im, zonalSum, endSum, endWave]; ring
    simp only [gaussMean, Complex.re_sum, Complex.re_ofReal_mul, Complex.div_ofNat_re,
      Complex.add_re, shiftedSum, sourceSum, sample]
    congr! 2 with b
    --> b : ℕ;  a✝ : b ∈ range (sea_rule_size (synth_polar_rule (synth_polar fit)))  ⊢ (long)
    simp only [(sum_zonal_parity · · (sea_rule_node (synth_polar_rule (synth_polar fit)) b)),
      synth_polar_zonal, sea_zonal_eq, sourceWave, mul_neg, cos_neg, sin_neg]
    ring
  · simp only [norm, Complex.norm_real, norm_eq_abs, sq_abs, sourceWave, sea_sinh_eq,
      one_mul, div_one, Nat.cast_add]
    rw [add_rotate (|_| * _)]

/-! ### All the nodes of a task -/

/-- The norm of `F` on chunk `i`, if we cut `n` nodes into chunks of eight. -/
def chunk (n : ℕ) (F : ℕ → ℝ) (i : ℕ) : ℝ := √(∑ j ∈ range (min 8 (n - 8 * i)), F (8 * i + j) ^ 2)

/-- The inequality of Cauchy and Schwarz, on each chunk. -/
theorem sum_mul_le_chunks (n : ℕ) (F G : ℕ → ℝ) :
    ∑ j ∈ range n, F j * G j ≤ ∑ i ∈ range (synth_chunks n), chunk n F i * chunk n G i := by
  refine (sum_le_sum fun _ _ => sum_mul_le_sqrt_mul_sqrt ..).trans' (ge_of_eq ?_)
  --> ⊢ ∑ i ∈ range (synth_chunks n), ∑ i_1 ∈ range (min 8 (n - 8 * i)), F (8 * i + i_1) * G (8 * i + i_1) = ∑ j ∈ range n, F j * G j
  rw [sum_sigma', synth_chunks]
  --> ⊢ ∑ x ∈ (range ((n + 7) / 8)).sigma fun i => range (min 8 (n - 8 * i)), F (8 * x.fst + x.snd) * G (8 * x.fst + x.snd) = ∑ j ∈ range n, F j * G j
  refine sum_nbij' (fun p => 8 * p.1 + p.2) (fun j => ⟨j / 8, j % 8⟩) ?_ ?_ ?_ ?_ fun _ _ => rfl <;>
    simp only [mem_sigma, mem_range, Sigma.forall, Sigma.mk.injEq, heq_eq_eq] <;> omega

theorem chunk_mul_le (n i : ℕ) (F G : ℕ → ℝ) :
    chunk n (fun j => F j * G j) i ≤ chunk n F i * chunk n G i := by
  rw [chunk, chunk, chunk, ← sqrt_mul (by positivity), sum_mul]
  --> ⊢ √(∑ j ∈ range (min 8 (n - 8 * i)), (F (8 * i + j) * G (8 * i + j)) ^ 2) ≤ √(∑ i_1 ∈ range (min 8 (n - 8 * i)), F (8 * i + i_1) ^ 2 * ∑ j ∈ range (min 8 (n - 8 * i)), G (8 * i + j) ^ 2)
  gcongr with j hj
  --> j : ℕ;  hj : j ∈ range (min 8 (n - 8 * i))
  --> ⊢ (F (8 * i + j) * G (8 * i + j)) ^ 2 ≤ F (8 * i + j) ^ 2 * ∑ j ∈ range (min 8 (n - 8 * i)), G (8 * i + j) ^ 2
  grw [mul_pow, ← single_le_sum (fun _ _ => sq_nonneg _) hj]

/-- The sum over the factors and nodes of a task, for some functions `F` and `G` of its fits. Their
axes are `n` and `m`, and that of the plane wave is `a`. -/
def taskSum (task f : ℕ) (F G : ℕ → ℕ → ℝ → ℂ) (r : ℝ) (a n m : Space) : ℂ :=
  ∑ c ∈ range (synth_factors task), ∑ j ∈ range (synth_nodes f),
    triple (axialWave (synth_number f j * r)) (F (synth_fit task c 0) j)
      (G (synth_fit task c 1) j) a n m

/-- The functions `F'` are the fits of `F`, for all the factors on one side of a task. -/
def AreFitted (task f side : ℕ) (F F' : ℕ → ℕ → ℝ → ℂ) : Prop :=
  ∀ c ∈ range (synth_factors task),
    letI fit := synth_fit task c side
    synth_fit_family fit = f ∧ ∀ j, Fitted fit j (F fit j) (F' fit j)

variable {task f : ℕ} {F F' G G' : ℕ → ℕ → ℝ → ℂ}
  (hF : AreFitted task f 0 F F') (hG : AreFitted task f 1 G G')
include hF hG

theorem le_synth_bound (a b : ℕ) :
    letI size (what fit j : ℕ) := if what = 0 then synth_norm fit j else synth_residual fit j
    ∑ c ∈ range (synth_factors task), ∑ j ∈ range (synth_nodes f),
        size a (synth_fit task c 0) j * size b (synth_fit task c 1) j ≤
      synth_bound task f a b :=
  sum_le_sum fun c hc => (sum_mul_le_chunks ..).trans_eq <| by
    simp only [synth_chunk, chunk, (hF c hc).1, (hG c hc).1]

/-- The norms of the fits bound their overlap, by the inequality of Cauchy and Schwarz at each
node. -/
theorem norm_taskSum_le (r : ℝ) (a n m : Dir) :
    ‖taskSum task f F' G' r a n m‖ ≤ synth_bound task f 0 0 :=
  (le_synth_bound hF hG 0 0).trans' <| norm_sum_le_of_le _ fun c hc =>
    norm_sum_le_of_le _ fun j _ => (norm_triple_le (fun c _ => (norm_axialWave c).le)
      ((hF c hc).2 j).norm ((hG c hc).2 j).norm _ _ _).trans_eq (one_mul _)

/-- **What it costs a task to use the fits.** -/
theorem norm_taskSum_sub_le (r : ℝ) (a n m : Dir) :
    ‖taskSum task f F G r a n m - taskSum task f F' G' r a n m‖ ≤ synth_fit_error task f := by
  grw [synth_fit_error, ← le_synth_bound hF hG, ← le_synth_bound hF hG, ← le_synth_bound hF hG]
  simp only [taskSum, ← sum_sub_distrib, ← sum_add_distrib, ← mul_add]
  refine norm_sum_le_of_le _ fun c hc => norm_sum_le_of_le _ fun j _ => ?_
  --> c : ℕ;  hc : c ∈ range (synth_factors task);  j : ℕ;  x✝ : j ∈ range (synth_nodes f)  ⊢ (long)
  obtain ⟨_, _, size, near⟩ := (hF c hc).2 j
  --> left✝ : Continuous (F (synth_fit task c 0) j);  right✝ : Continuous (F' (synth_fit task c 0) j)
  --> size : NormLe heightMeasure (F' (synth_fit task c 0) j) (synth_norm (synth_fit task c 0) j)
  --> near : NormLe heightMeasure (fun c_1 => F (synth_fit task c 0) j c_1 - F' (synth_fit task c 0) j c_1) (synth_residual (synth_fit task c 0) j)
  --> ⊢ (long)
  obtain ⟨_, _, size', near'⟩ := (hG c hc).2 j
  --> left✝ : Continuous (G (synth_fit task c 1) j);  right✝ : Continuous (G' (synth_fit task c 1) j)
  --> size' : NormLe heightMeasure (G' (synth_fit task c 1) j) (synth_norm (synth_fit task c 1) j)
  --> near' : NormLe heightMeasure (fun c_1 => G (synth_fit task c 1) j c_1 - G' (synth_fit task c 1) j c_1) (synth_residual (synth_fit task c 1) j)
  --> ⊢ (long)
  have unit (c : ℝ) (_ : c ∈ Set.Icc (-1) 1) := (norm_axialWave (x := synth_number f j * r) c).le
  -- We split `F G - F' G'` into `(F - F') G + F' (G - G')`.
  --> unit : ∀ c ∈ Set.Icc (-1) 1, ‖axialWave (synth_number f j * r) c‖ ≤ 1  ⊢ (long)
  refine le_of_eq_of_le (congrArg _ ?_)
    ((norm_add_le_of_le (norm_triple_le unit near (size'.add near') a n m)
      (norm_triple_le unit size near' a n m)).trans_eq (by simp))
  unfold triple
  rw [← integral_sub integrable_dir integrable_dir, ← integral_add integrable_dir integrable_dir]
  congr! 2; ring

end Jellium.Sharp.Synth

end

end Jellium.Upper.Sharp.Synthesis.Fit

section Jellium.Upper.Sharp.Synthesis.Overlap

/-!
# The overlap of two tables, as a sum over nodes

By Plancherel's theorem the overlap is an integral over the wave vector. On each panel the tables
are polynomials in the wave number, and the plane wave is entire. So Gauss's rule is all but exact.

A *table* `t` is here an axial function of `Sea/Table.lean`. Its *sheet* `s` is its part on the
*panel* `f + 2 s` of wave numbers, where the *family* `f` is 0 for an orbital and 1 for a field. A
*node* `j` is a wave number of the family's rule.

## Main statements

* `pairing_panelVec`: the overlap of two partial waves, as an integral over their panel.
* `HasRules.norm_pairing_sub_le`: the overlap of two sources, as a sum over the nodes.
-/

open MeasureTheory Real Finset Numerics Jellium.Math Jellium.Kick Jellium.Dipoles Jellium.Sharp.Sea
open Complex (I)
open scoped Shortcuts ComplexConjugate RealInnerProductSpace

noncomputable section

namespace Jellium.Sharp.Synth

/-- Partial wave `l` of table `t` on its sheet `s`, which is a polynomial in the wave number `q`. -/
def tableRow (t s l : ℕ) (q : ℝ) : ℝ :=
  ∑ i ∈ range (sea_terms t s l), sea_coeff t s l i * sea_profile (sea_panel t s) l i q

/-- The factor by which the bits of `kind` conjugate, negate and filter a `tableRow`, in family
`f`. -/
def filter (f kind s l : ℕ) (q : ℝ) : ℝ :=
  if 4 ≤ kind ∧ f + s = 0 then 0 else
    (-1) ^ (kind * l + kind / 2) * if 4 ≤ kind ∧ s = 0 then sea_structure q else 1

/-- The wave number at the point `x` of panel `c`, which we scale to `[-1, 1]`. -/
def inPanel (c : ℕ) (x : ℝ) : ℝ := c + 1 + synth_half_width c * (x - 1)

/-- Our rules for family `f` can integrate table `t`. -/
def Suits (f t : ℕ) : Prop :=
  sea_order t = 0 ∧ sea_first_panel t = f ∧ sea_sheets t ≤ synth_sheets ∧
  ∀ s < synth_sheets, ∀ l < sea_degrees t,
    synth_row_degree t s l ≤ synth_panel_degree (sea_panel t s)

theorem Suits.order_eq {f t : ℕ} (h : Suits f t) : sea_order t = 0 := h.1

theorem Suits.panel_eq {f t : ℕ} (h : Suits f t) : sea_first_panel t = f := h.2.1

theorem Suits.sheets_le {f t : ℕ} (h : Suits f t) : sea_sheets t ≤ synth_sheets := h.2.2.1

theorem Suits.degrees_le {f t : ℕ} (h : Suits f t) :
    ∀ s < synth_sheets, ∀ l < sea_degrees t,
      synth_row_degree t s l ≤ synth_panel_degree (sea_panel t s) := h.2.2.2

/-- Each panel has one of Gauss's rules. -/
def HasRules : Prop := ∀ c < 2 * synth_sheets, IsGauss (synth_panel_rule c) ∧ 0 < synth_panel_eta c

variable {f t u s l k c c' kind i j D : ℕ} {v w : Orbital} {F G : Space → ℂ} {p p' : ℝ → ℝ}
  {g h : RigidMotion} {r : Space} {n m : Dir} {x η : ℝ}

@[fun_prop] theorem continuous_tableRow : Continuous (tableRow t s l) := by
  unfold tableRow; /-> ⊢ Continuous fun q => ∑ i ∈ range (sea_terms t s l), sea_coeff t s l i * sea_profile (sea_panel t s) l i q -/ fun_prop

theorem isPolynomial_filter : IsPolynomial 3 (filter f kind s l) := by
  unfold filter
  --> ⊢ IsPolynomial 3 fun q => if 4 ≤ kind ∧ f + s = 0 then 0 else (-1) ^ (kind * l + kind / 2) * if 4 ≤ kind ∧ s = 0 then sea_structure q else 1
  split_ifs
  --> h✝ : 4 ≤ kind ∧ f + s = 0  ⊢ IsPolynomial 3 fun q => 0
  exacts [.mono (.const _) (by simp), isPolynomial_structure.const_mul _,
    .mono (.const _) (by simp)]

@[fun_prop] theorem continuous_filter : Continuous (filter f kind s l) :=
  isPolynomial_filter.continuous

/-! ### Plancherel's theorem for two moved functions -/

/-- A rigid motion turns the amplitudes, and multiplies them by a plane wave. -/
theorem hasHat_transport (H : HasHat v F) (g : RigidMotion) :
    HasHat (transport g v) fun k => fourierWave (-g 0) k * F (g.linearIsometryEquiv.symm k) := by
  have both {p} (h : MemLp F p) :
      MemLp (fun k => fourierWave (-g 0) k * F (g.linearIsometryEquiv.symm k)) p :=
    have h := h.comp_measurePreserving g.linearIsometryEquiv.symm.measurePreserving
    h.of_le (.mul (by unfold fourierWave; fun_prop) h.aestronglyMeasurable) (by simp)
  refine ⟨memLp_one_iff_integrable.1 (both (memLp_one_iff_integrable.2 H.integrable)),
    both H.memLp, (H.is.transport g).congr fun z => ?_⟩
  --> z : Space  ⊢ hat F ((AffineIsometryEquiv.symm g) z) = hat (fun k => …) z
  have : g.symm z = g.linearIsometryEquiv.symm (z + -g 0) :=
    g.linearIsometryEquiv.eq_symm_apply.2 (by simpa [sub_eq_add_neg] using g.map_vsub (g.symm z) 0)
  rw [this, ← hat_comp_isometry]
  --> ⊢ hat (F ∘ ⇑…) (z + -g 0) = hat (fun k => fourierWave (-g 0) k * F ((AffineIsometryEquiv.linearIsometryEquiv g).symm k)) z
  simp only [hat, fourierWave_comm (z + _), fourierWave_comm z, fourierWave_comm (-g 0),
    fourierWave_add, mul_assoc, Function.comp]

/-- Plancherel's theorem without a complex conjugate, in polar coordinates. -/
theorem pairing_eq_polar (H : HasHat v F) (H' : HasHat w G) :
    pairing v w =
      16 * π ^ 2 / 3 * ∫ q in .Ioi (0 : ℝ), q ^ 2 • ∫ ω, F (q • -ω.1) * G (q • ω) ∂𝕊 := by
  have neg {p} (h : MemLp F p) :=
    h.comp_measurePreserving (Measure.measurePreserving_neg (G := Space) volume)
  --> neg : ∀ {p : ENNReal}, MemLp F p volume → MemLp (F ∘ Neg.neg) p volume
  have star : HasHat (bar v) fun k => conj (F (-k)) :=
    ⟨memLp_one_iff_integrable.1 (neg (memLp_one_iff_integrable.2 H.integrable)).star,
      (neg H.memLp).star, H.is.conjugate.congr fun z => by rw [conj_hat, ← hat_comp_neg]⟩
  simp only [pairing_eq_inner, star.inner H', Complex.conj_conj, smul_neg]
  --> ⊢ 4 * ↑π / 3 * ∫ (k : Space), F (-k) * G k = 16 * ↑π ^ 2 / 3 * ∫ (q : ℝ) in Set.Ioi 0, q ^ 2 • ∫ (ω : Dir), F (-(q • ↑ω)) * G (q • ↑ω) ∂𝕊
  rw [(integral_polar (f := fun k => F (-k) * G k) ((neg H.memLp).integrable_mul H'.memLp)).2,
    Complex.real_smul]
  --> ⊢ 4 * ↑π / 3 * (↑(4 * π) * ∫ (r : ℝ) in Set.Ioi 0, r ^ 2 • ∫ (n : Dir), F (-(r • ↑n)) * G (r • ↑n) ∂𝕊) = …
  push_cast; /-> ⊢ 4 * ↑π / 3 * (4 * ↑π * …) = … -/ ring

theorem Places.origin {n : Space} (H : Places g r n) : g 0 = r := by simpa using H 0

/-- The transform of an axial partial wave, after a rotation that takes its axis to `n`. -/
theorem Places.panelHat_eq (H : Places g r n) {q : ℝ} (hq : 0 < q) (ω : Dir) :
    panelHat c l 0 p (g.linearIsometryEquiv.symm (q • ω)) =
      (√1.5 / (4 * π) * ((panel c).indicator p q / q) * zonal l (-⟪ω.1, n⟫) : ℝ) := by
  have axis : g.linearIsometryEquiv Dir.up = n := by
    simpa [H.origin, show g Dir.up = r + n by simpa using H 1] using g.map_vsub Dir.up.1 0
  rw [map_smul, panelHat_smul hq ⟨g.linearIsometryEquiv.symm ω, by simp⟩, sphY_zero, zonal_neg,
    ← axis, ← g.linearIsometryEquiv.symm.inner_map_map]
  --> ⊢ ↑((-1) ^ l * (√1.5 / (4 * π)) * ((panel c).indicator p q / q)) * ↑(zonal l ((↑⟨… ↑ω, ⋯⟩).ofLp 2)) = ↑(… * ((-1) ^ l * zonal l ⟪(AffineIsometryEquiv.linearIsometryEquiv g).symm ↑ω, (AffineIsometryEquiv.linearIsometryEquiv g).symm ((AffineIsometryEquiv.linearIsometryEquiv g) ↑Dir.up)⟫))
  simp [Dir.up, EuclideanSpace.inner_single_right]
  --> ⊢ (-1) ^ l * (↑√1.5 / (4 * ↑π)) * (↑((panel c).indicator p q) / ↑q) * ↑(zonal l ((… ↑ω).ofLp 2)) = ↑√1.5 / (4 * ↑π) * (↑((panel c).indicator p q) / ↑q) * ((-1) ^ l * ↑(zonal l ((… ↑ω).ofLp 2)))
  ring

/-- The overlap of two partial waves with the separation `r` is an integral over their panel. It
vanishes for different panels of one family, since these are disjoint. -/
theorem pairing_panelVec (H : Places g r n) (H' : Places h 0 m)
    (hc : c % 2 = c' % 2) (hp : Continuous p) (hp' : Continuous p') :
    pairing (transport g (panelVec c l 0 p)) (transport h (panelVec c' k 0 p')) =
      if c = c' then
        (∫ q in panel c, p q * p' q * triple (axialWave q) (zonal l ·) (zonal k ·) r n (-m)) / 2
      else 0 := by
  rw [pairing_eq_polar (hasHat_transport (hasHat_panelVec l.zero_le hp) g)
      (hasHat_transport (hasHat_panelVec k.zero_le hp') h),
    setIntegral_congr_fun
      (g := fun q => (√1.5 ^ 2 : ℝ) / (16 * π ^ 2) * (panel c ∩ panel c').indicator
        (fun q => p q * p' q * triple (axialWave q) (zonal l ·) (zonal k ·) r n (-m)) q)
      measurableSet_Ioi fun q (hq : 0 < q) => ?_]
  --> ⊢ 16 * ↑π ^ 2 / 3 * ∫ (x : ℝ) in Set.Ioi 0, ↑(√1.5 ^ 2) / (16 * ↑π ^ 2) * (panel c ∩ panel c').indicator (fun q => …) x ∂volume = if c = c' then (∫ (q : ℝ) in panel c, ↑(p q) * ↑(p' q) * triple (axialWave q) (fun x => ↑(zonal l x)) (fun x => ↑(zonal k x)) r (↑n) (-↑m)) / 2 else 0
  · rw [integral_const_mul, setIntegral_indicator (measurableSet_panel.inter measurableSet_panel),
      ← Set.inter_assoc, Set.inter_eq_right.2 panel_subset, sq_sqrt (by norm_num)]
    --> ⊢ 16 * ↑π ^ 2 / 3 * (↑1.5 / (16 * ↑π ^ 2) * ∫ (x : ℝ) in panel c ∩ panel c', ↑(p x) * ↑(p' x) * triple (axialWave x) (fun x => ↑(zonal l x)) (fun x => ↑(zonal k x)) r (↑n) (-↑m) ∂volume) = …
    split_ifs with e
    --> e : c = c'
    --> ⊢ … = (∫ (x : ℝ) in panel c, ↑(p x) * ↑(p' x) * triple (axialWave x) (fun x => ↑(zonal l x)) (fun x => ↑(zonal k x)) r (↑n) (-↑m)) / 2
    · rw [e, Set.inter_self]; push_cast; /-> ⊢ 16 * ↑π ^ 2 / 3 * (1.5 / (16 * ↑π ^ 2) * ∫ (x : ℝ) in panel c', … ∂volume) = (∫ (x : ℝ) in panel c', …) / 2 -/ field
    --> e : ¬c = c'
    --> ⊢ 16 * ↑π ^ 2 / 3 * (↑1.5 / (16 * ↑π ^ 2) * ∫ (x : ℝ) in panel c ∩ panel c', ↑(p x) * ↑(p' x) * triple (axialWave x) (fun x => ↑(zonal l x)) (fun x => ↑(zonal k x)) r (↑n) (-↑m) ∂volume) = 0
    · rw [panel, panel, Set.Ioo_inter_Ioo, Set.Ioo_eq_empty (by norm_cast; omega)]; /-> ⊢ 16 * ↑π ^ 2 / 3 * (↑1.5 / (16 * ↑π ^ 2) * ∫ (x : ℝ) in ∅, … ∂volume) = 0 -/ simp
  --> q : ℝ;  hq : 0 < q
  --> ⊢ q ^ 2 • ∫ (ω : Dir), fourierWave (-g 0) (q • -↑ω) * panelHat c l 0 p ((AffineIsometryEquiv.linearIsometryEquiv g).symm (q • -↑ω)) * (fourierWave (-h 0) (q • ↑ω) * panelHat c' k 0 p' ((AffineIsometryEquiv.linearIsometryEquiv h).symm (q • ↑ω))) ∂𝕊 = (fun q => ↑(√1.5 ^ 2) / (16 * ↑π ^ 2) * (panel c ∩ panel c').indicator (fun q => …) q) q
  simp only [← coe_neg_sphere, H.panelHat_eq hq, H'.panelHat_eq hq, H.origin, H'.origin]
  --> ⊢ q ^ 2 • ∫ (ω : Dir), fourierWave (-r) (q • ↑(-ω)) * ↑(√1.5 / (4 * π) * ((panel c).indicator p q / q) * zonal l (-⟪↑(-ω), ↑n⟫)) * (fourierWave (-0) (q • ↑ω) * ↑(√1.5 / (4 * π) * ((panel c').indicator p' q / q) * zonal k (-⟪↑ω, ↑m⟫))) ∂𝕊 = ↑(√1.5 ^ 2) / (16 * ↑π ^ 2) * (panel c ∩ panel c').indicator (fun q => ↑(p q) * ↑(p' q) * triple (axialWave q) (fun x => ↑(zonal l x)) (fun x => ↑(zonal k x)) r ↑n ↑(-m)) q
  by_cases on : q ∈ panel c ∧ q ∈ panel c'
  swap
  --> on : ¬(q ∈ panel c ∧ q ∈ panel c')
  · rcases not_and_or.1 on with off | off <;> simp [off]
  --> on : q ∈ panel c ∧ q ∈ panel c'
  simp only [Set.indicator_of_mem, on, Set.mem_inter_iff, and_self, triple, Complex.real_smul,
    ← integral_const_mul]
  --> ⊢ ∫ (a : Dir), ↑(q ^ 2) * (fourierWave (-r) (q • ↑(-a)) * ↑(√1.5 / (4 * π) * (p q / q) * zonal l (-⟪↑(-a), ↑n⟫)) * (fourierWave (-0) (q • ↑a) * ↑(√1.5 / (4 * π) * (p' q / q) * zonal k (-⟪↑a, ↑m⟫)))) ∂𝕊 = ∫ (a : Dir), ↑(√1.5 ^ 2) / (16 * ↑π ^ 2) * (↑(p q) * ↑(p' q) * (axialWave q ⟪↑a, r⟫ * (↑(zonal l ⟪↑a, ↑n⟫) * ↑(zonal k ⟪↑a, ↑(-m)⟫)))) ∂𝕊
  have := Complex.ofReal_ne_zero.2 hq.ne'
  --> this : ↑q ≠ 0
  congr! 2 with ω
  --> ω : Dir
  --> ⊢ ↑(q ^ 2) * (fourierWave (-r) (q • ↑(-ω)) * ↑(√1.5 / (4 * π) * (p q / q) * zonal l (-⟪↑(-ω), ↑n⟫)) * (fourierWave (-0) (q • ↑ω) * ↑(√1.5 / (4 * π) * (p' q / q) * zonal k (-⟪↑ω, ↑m⟫)))) = ↑(√1.5 ^ 2) / (16 * ↑π ^ 2) * (↑(p q) * ↑(p' q) * (axialWave q ⟪↑ω, r⟫ * (↑(zonal l ⟪↑ω, ↑n⟫) * ↑(zonal k ⟪↑ω, ↑(-m)⟫))))
  simp [fourierWave, axialWave, inner_smul_right, real_inner_comm r, mul_assoc]
  --> ⊢ ↑q ^ 2 * (Complex.exp (-(↑q * (↑⟪r, ↑ω⟫ * I))) * (↑√1.5 / (4 * ↑π) * (↑(p q) / ↑q * (↑(zonal l ⟪↑ω, ↑n⟫) * (↑√1.5 / (4 * ↑π) * (↑(p' q) / ↑q * ↑(zonal k (-⟪↑ω, ↑m⟫)))))))) = ↑√1.5 ^ 2 / (16 * ↑π ^ 2) * (↑(p q) * (↑(p' q) * (Complex.exp (-(↑q * (↑⟪r, ↑ω⟫ * I))) * (↑(zonal l ⟪↑ω, ↑n⟫) * ↑(zonal k (-⟪↑ω, ↑m⟫))))))
  field

/-! ### Zernike's polynomials without cancellation -/

/-- Pfaff's transformation of Jacobi's polynomials follows from Pascal's rule. -/
theorem pfaff {C : ℝ → ℕ → ℝ} (h : ∀ a i, C (a + 1) (i + 1) = C a i + C a (i + 1)) (a y : ℝ)
    (n j : ℕ) :
    ∑ i ∈ range (n + 1), n.choose i * (C a (j + i) * y ^ i * (y + 1) ^ (n - i)) =
      ∑ i ∈ range (n + 1), n.choose i * (C (a + i) (j + i) * y ^ i) := by
  induction n generalizing a j with
  --> ⊢ ∑ i ∈ range (0 + 1), ↑(Nat.choose 0 i) * (C a (j + i) * y ^ i * (y + 1) ^ (0 - i)) = ∑ i ∈ range (0 + 1), ↑(Nat.choose 0 i) * (C (a + ↑i) (j + i) * y ^ i)
  | zero => simp
  | succ n ih =>
    --> ih : ∀ (a : ℝ) (j : ℕ), ∑ i ∈ range (n + 1), ↑(n.choose i) * (C a (j + i) * y ^ i * (y + 1) ^ (n - i)) = ∑ i ∈ range (n + 1), ↑(n.choose i) * (C (a + ↑i) (j + i) * y ^ i)
    --> ⊢ ∑ i ∈ range (n + 1 + 1), ↑((n + 1).choose i) * (C a (j + i) * y ^ i * (y + 1) ^ (n + 1 - i)) = ∑ i ∈ range (n + 1 + 1), ↑((n + 1).choose i) * (C (a + ↑i) (j + i) * y ^ i)
    rw [sum_choose_succ_mul fun i k => C a (j + i) * y ^ i * (y + 1) ^ k,
      sum_choose_succ_mul fun i _ => C (a + i) (j + i) * y ^ i]
    --> ⊢ ∑ i ∈ range (n + 1), ↑(n.choose i) * … + ∑ i ∈ range (n + 1), ↑(n.choose i) * (C a (j + (i + 1)) * y ^ (i + 1) * (y + 1) ^ (n - i)) = ∑ i ∈ range (n + 1), ↑(n.choose i) * (C (a + ↑i) (j + i) * y ^ i) + ∑ i ∈ range (n + 1), ↑(n.choose i) * (C (a + ↑(i + 1)) (j + (i + 1)) * y ^ (i + 1))
    convert congr($(ih a j) + y * $(ih (a + 1) (j + 1))) using 1 <;>
      simp only [mul_sum, ← sum_add_distrib] <;> refine sum_congr rfl fun i hi => ?_
    --> i : ℕ;  hi : i ∈ range (n + 1)
    --> ⊢ … + … = ↑(n.choose i) * (C a (j + i) * y ^ i * (y + 1) ^ (n - i)) + y * (↑(n.choose i) * (C (a + 1) (j + 1 + i) * y ^ i * (y + 1) ^ (n - i)))
    · rw [add_right_comm j, h, Nat.sub_add_comm (mem_range_succ_iff.1 hi), add_assoc j]; /-> ⊢ ↑(n.choose i) * (C a (j + i) * y ^ i * (y + 1) ^ (n - i + 1)) + … = … + y * (↑(n.choose i) * ((C a (j + i) + C a (j + (i + 1))) * y ^ i * (y + 1) ^ (n - i))) -/ ring
    --> i : ℕ;  hi : i ∈ range (n + 1)
    --> ⊢ … + … = ↑(n.choose i) * (C (a + ↑i) (j + i) * y ^ i) + y * (↑(n.choose i) * (C (a + 1 + ↑i) (j + 1 + i) * y ^ i))
    · push_cast; /-> ⊢ … + ↑(n.choose i) * (C (a + (↑i + 1)) (j + (i + 1)) * y ^ (i + 1)) = … -/ ring_nf

/-- The checker's stable form of Zernike's polynomials. -/
theorem zernike_eq (l n : ℕ) (q : ℝ) : synth_zernike l n q = sea_profile 0 l n q := by
  let C (a : ℝ) (i : ℕ) := ∏ s ∈ range i, (a - s) / (s + 1)
  have up (a i) : C (a + 1) (i + 1) = C a i * (a + 1) / (i + 1) := by
    simp only [C, prod_div_distrib]
    --> ⊢ (∏ x ∈ range (i + 1), (a + 1 - ↑x)) / ∏ x ∈ range (i + 1), (↑x + 1) = ((∏ x ∈ range i, (a - ↑x)) / ∏ x ∈ range i, (↑x + 1)) * (a + 1) / (↑i + 1)
    rw [prod_range_succ', prod_range_succ]
    --> ⊢ (∏ k ∈ range i, (a + 1 - ↑(k + 1))) * (a + 1 - ↑0) / ((∏ x ∈ range i, (↑x + 1)) * (↑i + 1)) = …
    simp [← div_div]
    --> ⊢ ((∏ x ∈ range i, (a - ↑x)) * (a + 1) / ∏ x ∈ range i, (↑x + 1)) / (↑i + 1) = …
    ring
  have h := pfaff (C := C) (fun a i => by rw [up]; simp only [C, prod_range_succ]; /-> a : ℝ;  i : ℕ  ⊢ (∏ s ∈ range i, (a - ↑s) / (↑s + 1)) * (a + 1) / (↑i + 1) = ∏ s ∈ range i, (a - ↑s) / (↑s + 1) + (∏ s ∈ range i, (a - ↑s) / (↑s + 1)) * ((a - ↑i) / (↑i + 1)) -/ field)
    (l + n + 0.5) (q ^ 2 - 1) n 0
  --> h : ∑ i ∈ range (n + 1), ↑(n.choose i) * (C (↑l + ↑n + 0.5) (0 + i) * (q ^ 2 - 1) ^ i * (q ^ 2 - 1 + 1) ^ (n - i)) = ∑ i ∈ range (n + 1), ↑(n.choose i) * (C (↑l + ↑n + 0.5 + ↑i) (0 + i) * (q ^ 2 - 1) ^ i)
  rw [synth_zernike, sea_profile, ite_eq_left rfl]
  --> ⊢ √(4 * ↑(l + 2 * n) + 6) * q ^ (l + 1) * ∑ i ∈ range (n + 1), (↑(n.choose i) * ∏ s ∈ range i, (↑(l + n) + 0.5 - ↑s) / ↑(s + 1)) * (q ^ 2 - 1) ^ i * (q ^ 2) ^ (n - i) = √(4 * ↑(l + 2 * n) + 6) * q ^ (l + 1) * ∑ i ∈ range (n + 1), sea_jacobi l n i * ((1 - q ^ 2) / 2) ^ i / ↑i.factorial
  refine congrArg _ (.trans (by simp [C, mul_assoc]) (h.trans (sum_congr rfl fun i hi => ?_)))
  --> i : ℕ;  hi : i ∈ range (n + 1)
  --> ⊢ ↑(n.choose i) * (C (↑l + ↑n + 0.5 + ↑i) (0 + i) * (q ^ 2 - 1) ^ i) = …
  rw [zero_add]
  --> ⊢ ↑(n.choose i) * (C (↑l + ↑n + 0.5 + ↑i) i * (q ^ 2 - 1) ^ i) = …
  induction i with
  --> hi : 0 ∈ range (n + 1)
  --> ⊢ ↑(n.choose 0) * (C (↑l + ↑n + 0.5 + ↑0) 0 * (q ^ 2 - 1) ^ 0) = sea_jacobi l n 0 * ((1 - q ^ 2) / 2) ^ 0 / ↑(Nat.factorial 0)
  | zero => simp [C, sea_jacobi]
  | succ i ih =>
    --> ih : i ∈ range (n + 1) → ↑(n.choose i) * (C (↑l + ↑n + 0.5 + ↑i) i * (q ^ 2 - 1) ^ i) = sea_jacobi l n i * ((1 - q ^ 2) / 2) ^ i / ↑i.factorial
    --> hi : i + 1 ∈ range (n + 1)
    --> ⊢ ↑(n.choose (i + 1)) * (C (↑l + ↑n + 0.5 + ↑(i + 1)) (i + 1) * (q ^ 2 - 1) ^ (i + 1)) = sea_jacobi l n (i + 1) * ((1 - q ^ 2) / 2) ^ (i + 1) / ↑(i + 1).factorial
    have step : (n.choose (i + 1) : ℝ) = n.choose i * (n - i) / (i + 1) := by
      rw [eq_div_iff (by positivity), ← Nat.cast_sub (by grind)]
      --> ⊢ ↑(n.choose (i + 1)) * (↑i + 1) = ↑(n.choose i) * ↑(n - i)
      exact mod_cast Nat.choose_succ_right_eq n i
    rw [Nat.cast_succ, ← add_assoc, up, sea_jacobi, prod_range_succ, ← sea_jacobi, step]
    --> ⊢ ↑(n.choose i) * (↑n - ↑i) / (↑i + 1) * (C (↑l + ↑n + 0.5 + ↑i) i * (↑l + ↑n + 0.5 + ↑i + 1) / (↑i + 1) * (q ^ 2 - 1) ^ (i + 1)) = sea_jacobi l n i * ((↑i - ↑n) * (2 * ↑(l + n + i) + 3) / ↑(i + 1)) * ((1 - q ^ 2) / 2) ^ (i + 1) / ↑(i + 1).factorial
    push_cast [Nat.factorial_succ, ← div_div]
    --> ⊢ … = sea_jacobi l n i * ((↑i - ↑n) * (2 * (↑l + ↑n + ↑i) + 3) / (↑i + 1)) * ((1 - q ^ 2) / 2) ^ (i + 1) / (↑i + 1) / ↑i.factorial
    linear_combination (n - i) / (i + 1) * (l + n + i + 1.5) / (i + 1) * (q ^ 2 - 1) * ih (by grind)

/-! ### The sources -/

theorem smul_panelVec (a : ℝ) (e : ∀ q ∈ panel c, a * p q = p' q) (hp : Continuous p := by fun_prop)
    (hp' : Continuous p' := by fun_prop) : (a : ℂ) • panelVec c l 0 p = panelVec c l 0 p' :=
  ((hasHat_panelVec l.zero_le hp).smul a).unique (hasHat_panelVec l.zero_le hp') fun k => by
    --> ⊢ ↑a * panelHat c l 0 p k = panelHat c l 0 p' k
    push_cast [panelHat, ← Set.indicator_congr e, Set.indicator_mul_right _ (fun _ => a)]; /-> ⊢ ↑a * ((-1) ^ l * (↑√1.5 / (4 * ↑π)) * (↑((panel c).indicator p ‖k‖) / ↑‖k‖) * sphY l 0 (‖k‖⁻¹ • k)) = (-1) ^ l * (↑√1.5 / (4 * ↑π)) * (↑a * ↑((panel c).indicator p ‖k‖) / ↑‖k‖) * sphY l 0 (‖k‖⁻¹ • k) -/ ring

/-- A table is a sum of radial polynomials, one for each sheet and degree. -/
theorem Suits.tableVec_eq (H : Suits f t) :
    tableVec t = ∑ s ∈ range synth_sheets, ∑ l ∈ range (sea_degrees t),
      panelVec (f + 2 * s) l 0 (tableRow t s l) := by
  rw [tableVec, sum_subset (range_mono H.sheets_le) fun _ _ => sheet_eq_zero]
  --> ⊢ ∑ x ∈ range synth_sheets, sheet t x = …
  refine sum_congr rfl fun s _ => sum_congr rfl fun l _ =>
    (HasHat.sum fun _ hi => (hasHat_basis (order_le hi)).smul _).unique
      (hasHat_panelVec l.zero_le continuous_tableRow) fun k => ?_
  --> s : ℕ;  x✝¹ : s ∈ range synth_sheets;  l : ℕ;  x✝ : l ∈ range (sea_degrees t);  k : Space
  --> ⊢ ∑ i ∈ range (sea_terms t s l), ↑(sea_coeff t s l i) * panelHat (sea_panel t s) l (↑(sea_order t)) (sea_profile (sea_panel t s) l i) k = panelHat (f + 2 * s) l 0 (tableRow t s l) k
  by_cases on : ‖k‖ ∈ panel (f + 2 * s) <;>
    simp [panelHat, tableRow, sea_panel, H.order_eq, H.panel_eq, on, sum_div, mul_sum, sum_mul]
  --> on : ‖k‖ ∈ panel (f + 2 * s)
  --> ⊢ ∑ x ∈ range (sea_terms t s l), ↑(sea_coeff t s l x) * ((-1) ^ l * (↑√1.5 / (4 * ↑π)) * (↑(sea_profile (f + 2 * s) l x ‖k‖) / ↑‖k‖) * sphY l 0 (‖k‖⁻¹ • k)) = ∑ i ∈ range (sea_terms t s l), (-1) ^ l * (↑√1.5 / (4 * ↑π)) * (↑(sea_coeff t s l i) * ↑(sea_profile (f + 2 * s) l i ‖k‖) / ↑‖k‖) * sphY l 0 (‖k‖⁻¹ • k)
  congr! 1; /-> a✝ : x✝ ∈ range (sea_terms t s l)  ⊢ ↑(sea_coeff t s l x✝) * ((-1) ^ l * (↑√1.5 / (4 * ↑π)) * (↑(sea_profile (f + 2 * s) l x✝ ‖k‖) / ↑‖k‖) * sphY l 0 (‖k‖⁻¹ • k)) = (-1) ^ l * (↑√1.5 / (4 * ↑π)) * (↑(sea_coeff t s l x✝) * ↑(sea_profile (f + 2 * s) l x✝ ‖k‖) / ↑‖k‖) * sphY l 0 (‖k‖⁻¹ • k) -/ ring

/-- Conjugating, negating and filtering a table only multiply each of its polynomials. -/
theorem Suits.sourceVec_eq (H : Suits f t) (hf : f < 2) (kind : ℕ) :
    sourceVec t kind = ∑ s ∈ range synth_sheets, ∑ l ∈ range (sea_degrees t),
      panelVec (f + 2 * s) l 0 fun q => filter f kind s l q * tableRow t s l q := by
  have signs {c l p} (hp : Continuous p) :
      (-1 : ℂ) ^ (kind / 2) • (inversion ^ kind) (panelVec c l 0 p) =
        (((-1) ^ (kind * l + kind / 2) : ℝ) : ℂ) • panelVec c l 0 p := by
    have power (n : ℕ) :
        (inversion ^ n) (panelVec c l 0 p) = (-1 : ℂ) ^ (n * l) • panelVec c l 0 p := by
      induction n <;> simp [pow_succ, inversion_panelVec (m := 0) l.zero_le hp, smul_smul, *]
      --> a✝ : (inversion ^ n✝) (panelVec c l 0 p) = (-1) ^ (n✝ * l) • panelVec c l 0 p
      --> ⊢ ((-1) ^ l * (-1) ^ (n✝ * l)) • panelVec c l 0 p = (-1) ^ ((n✝ + 1) * l) • panelVec c l 0 p
      ring_nf
    rw [power, smul_smul]; push_cast; /-> ⊢ ((-1) ^ (kind / 2) * (-1) ^ (kind * l)) • panelVec c l 0 p = (-1) ^ (kind * l + kind / 2) • panelVec c l 0 p -/ ring_nf
  -- There are three cases: no filter, the projection off the sea, and the structure factor.
  rw [sourceVec, H.tableVec_eq, H.panel_eq]
  --> ⊢ (-1) ^ (kind / 2) • (inversion ^ kind) (if kind < 4 then ∑ s ∈ range synth_sheets, ∑ l ∈ range (sea_degrees t), panelVec (f + 2 * s) l 0 (tableRow t s l) else if f = 0 then (1 - 𝐏) (∑ s ∈ range synth_sheets, ∑ l ∈ range (sea_degrees t), panelVec (f + 2 * s) l 0 (tableRow t s l)) else structureOp (∑ s ∈ range synth_sheets, ∑ l ∈ range (sea_degrees t), panelVec (f + 2 * s) l 0 (tableRow t s l))) = …
  split_ifs with plain orbital <;> simp only [map_sum, smul_sum] <;>
    refine sum_congr rfl fun s _ => sum_congr rfl fun l _ => ?_
  --> plain : kind < 4;  s : ℕ;  x✝¹ : s ∈ range synth_sheets;  l : ℕ;  x✝ : l ∈ range (sea_degrees t)
  --> ⊢ (-1) ^ (kind / 2) • (inversion ^ kind) (panelVec (f + 2 * s) l 0 (tableRow t s l)) = …
  · exact (signs continuous_tableRow).trans (smul_panelVec _ (by simp [filter, plain.not_ge]))
  --> plain : ¬kind < 4;  orbital : f = 0;  s : ℕ;  x✝¹ : s ∈ range synth_sheets;  l : ℕ
  --> x✝ : l ∈ range (sea_degrees t)
  --> ⊢ (-1) ^ (kind / 2) • (inversion ^ kind) ((1 - 𝐏) (panelVec (f + 2 * s) l 0 (tableRow t s l))) = …
  · rw [sub_apply, proj_panelVec l.zero_le continuous_tableRow (by omega)]
    --> ⊢ (-1) ^ (kind / 2) • (inversion ^ kind) (1 … - if f + 2 * s = 0 then panelVec (f + 2 * s) l 0 (tableRow t s l) else 0) = …
    rcases eq_or_ne s 0 with e | e
    --> e : s = 0
    · exact Eq.trans (by simp [orbital, e])
        (smul_panelVec (p := 0) 0 (by simp [filter, orbital, e, not_lt.1 plain]))
    --> e : s ≠ 0
    · exact Eq.trans (by simp [e]) ((signs (continuous_tableRow (t := t) (s := s) (l := l))).trans
        (smul_panelVec _ (by simp [filter, e])))
  --> plain : ¬kind < 4;  orbital : ¬f = 0;  s : ℕ;  x✝¹ : s ∈ range synth_sheets;  l : ℕ
  --> x✝ : l ∈ range (sea_degrees t)
  --> ⊢ (-1) ^ (kind / 2) • (inversion ^ kind) (structureOp (panelVec (f + 2 * s) l 0 (tableRow t s l))) = …
  · rw [← pow_one structureOp, structureOp_pow_panelVec l.zero_le continuous_tableRow,
      signs (by fun_prop)]
    --> ⊢ (↑((-1) ^ (kind * l + kind / 2)) • panelVec (f + 2 * s) l 0 fun q => structureFactor q ^ 1 * tableRow t s l q) = …
    obtain rfl : f = 1 := by omega
    --> ⊢ (↑((-1) ^ (kind * l + kind / 2)) • panelVec (1 + 2 * s) l 0 …) = panelVec (1 + 2 * s) l 0 fun q => filter 1 kind s l q * tableRow t s l q
    refine smul_panelVec _ fun q hq => ?_
    --> q : ℝ;  hq : q ∈ panel (1 + 2 * s)
    --> ⊢ (-1) ^ (kind * l + kind / 2) * (structureFactor q ^ 1 * tableRow t s l q) = …
    rcases eq_or_ne s 0 with rfl | e
    --> x✝ : 0 ∈ range synth_sheets;  hq : q ∈ panel (1 + 2 * 0)
    --> ⊢ (-1) ^ (kind * l + kind / 2) * (structureFactor q ^ 1 * tableRow t 0 l q) = filter 1 kind 0 l q * tableRow t 0 l q
    · simp [filter, not_lt.1 plain, structureFactor, show q ≤ 2 from hq.2.le.trans (by norm_num),
        mul_assoc]
    --> e : s ≠ 0
    · simp [filter, e, structureFactor_eq_one (le_trans (by norm_cast; omega) hq.1.le)]

/-- The checker samples the filtered polynomials of a table, with the roots of the weights. -/
theorem Suits.source_wave_eq (H : Suits f t) (hf : f < 2) :
    synth_source_wave f t kind j l =
      synth_root f j * (filter f kind (synth_sheet f j) l (synth_number f j) *
        tableRow t (synth_sheet f j) l (synth_number f j)) := by
  simp only [synth_source_wave, hf, ite_true, synth_table_wave, filter, ite_mul, zero_mul, tableRow,
    mul_sum _ _ (sea_unit t)]
  congr! 4 with _ _ i hi
  --> a✝ : ¬(4 ≤ kind ∧ f + synth_sheet f j = 0);  i : ℕ;  hi : i ∈ range (sea_terms t (synth_sheet f j) l)
  --> ⊢ sea_unit t * (sea_decode (sea_code ((if sea_terms t (synth_sheet f j) l = 0 then 0 else sea_row_start (sea_row t (synth_sheet f j) l)) + i)) * if f + synth_sheet f j = 0 then synth_inner_profile j l i else synth_outer_profile f j i) = sea_coeff t (synth_sheet f j) l i * sea_profile (sea_panel t (synth_sheet f j)) l i (synth_number f j)
  rw [mem_range] at hi
  --> hi : i < sea_terms t (synth_sheet f j) l
  rw [sea_coeff, ite_eq_left hi, ite_eq_right (by omega), mul_assoc, sea_panel, H.panel_eq]
  --> ⊢ sea_unit t * (sea_decode (sea_code (… + i)) * …) = sea_unit t * (sea_decode (sea_code (sea_row_start (sea_row t (synth_sheet f j) l) + i)) * sea_profile (f + 2 * synth_sheet f j) l i (synth_number f j))
  split_ifs with sea
  --> sea : f + synth_sheet f j = 0  ⊢ sea_unit t * (… * synth_inner_profile j l i) = …
  · rw [show f + 2 * synth_sheet f j = 0 by omega, synth_inner_profile, zernike_eq,
      show f = 0 by omega]
  --> sea : ¬f + synth_sheet f j = 0  ⊢ sea_unit t * (… * synth_outer_profile f j i) = …
  · rw [profile_eq (by omega), synth_outer_profile, sea_zonal_eq]

/-! ### Gauss's rule -/

theorem half_width_mem (c : ℕ) : synth_half_width c ∈ Set.Icc (1 / 2) 1 := by
  rw [synth_half_width]; /-> ⊢ (if c = 0 then 1 / 2 else 1) ∈ Set.Icc (1 / 2) 1 -/ split_ifs <;> norm_num

theorem integral_inPanel (F : ℝ → ℂ) :
    (∫ q in panel c, F q) / 2 = synth_half_width c * ∫ x, F (inPanel c x) ∂heightMeasure := by
  rw [integral_height, ← mul_div_assoc, panel, ← integral_Ioc_eq_integral_Ioo,
    ← intervalIntegral.integral_of_le (by norm_cast; /-> ⊢ c - 1 ≤ c + 1 -/ omega)]
  --> ⊢ (∫ (x : ℝ) in ↑(c - 1)..↑c + 1, F x) / 2 = (↑(synth_half_width c) * ∫ (c_1 : ℝ) in -1..1, F (inPanel c c_1)) / 2
  simp only [inPanel, mul_sub_one, ← add_sub_assoc, add_sub_right_comm _ (_ * _ : ℝ)]
  --> ⊢ … = (↑(synth_half_width c) * ∫ (c_1 : ℝ) in -1..1, F (↑c + 1 - synth_half_width c + synth_half_width c * c_1)) / 2
  rw [← Complex.real_smul, intervalIntegral.smul_integral_comp_add_mul]
  --> ⊢ … = (∫ (x : ℝ) in ↑c + 1 - synth_half_width c + synth_half_width c * -1..↑c + 1 - synth_half_width c + synth_half_width c * 1, F x) / 2
  cases c <;> norm_num [synth_half_width]

/-- The degree of a radial profile. -/
theorem isPolynomial_profile (c l i : ℕ) :
    IsPolynomial (if c = 0 then l + 1 + 2 * i else i) (sea_profile c l i) := by
  unfold sea_profile
  --> ⊢ IsPolynomial … fun q => if c = 0 then √(4 * ↑(l + 2 * i) + 6) * q ^ (l + 1) * ∑ i_1 ∈ range (i + 1), sea_jacobi l i i_1 * ((1 - q ^ 2) / 2) ^ i_1 / ↑i_1.factorial else sea_zonal i (q - ↑c)
  split_ifs
  swap
  --> h✝ : ¬c = 0  ⊢ IsPolynomial i fun q => sea_zonal i (q - ↑c)
  exact sea_zonal_eq ▸ (isPolynomial_zonal i).comp (.linear (· - c))
  --> h✝ : c = 0  ⊢ IsPolynomial (l + 1 + 2 * i) fun q => …
  refine ((((IsPolynomial.linear (·)).pow _).const_mul _).mono (mul_one _).le).mul
    (.sum fun k hk => ?_)
  --> k : ℕ;  hk : k ∈ range (i + 1)
  --> ⊢ IsPolynomial (2 * i) fun q => sea_jacobi l i k * ((1 - q ^ 2) / 2) ^ k / ↑k.factorial
  exact (((((IsPolynomial.linear (1 - ·)).mul (.linear (1 + ·))).const_mul 2⁻¹).pow k).const_mul
    (sea_jacobi l i k / k.factorial)).congr (fun q => by ring) |>.mono (by grind)

/-- A polynomial is bounded in terms of its degree and its mean square. -/
theorem abs_profile_le (H : IsPolynomial D fun x => sea_profile c l i (inPanel c x)) (θ : ℝ) :
    |sea_profile c l i (inPanel c (cos θ))| ≤ (D + 1) * √2 := by
  have unit := (inner_panelVec (m := 0)
    (m' := 0) l.zero_le continuous_profile l.zero_le continuous_profile rfl).symm.trans
    (inner_basis (c := c) (j := i) (j' := i) l.zero_le l.zero_le rfl)
  --> unit : ↑(if c = c ∧ l = l ∧ 0 = 0 then (∫ (q : ℝ) in panel c, sea_profile c l i q * sea_profile c l i q) / 2 else 0) = if (c = c ∧ l = l ∧ 0 = 0) ∧ i = i then 1 else 0
  simp only [and_self, ite_true, Complex.ofReal_div, ← integral_complex_ofReal,
    Complex.ofReal_ofNat, integral_inPanel, ← ofReal_intervalMean] at unit
  --> unit : ↑(synth_half_width c) * ↑(intervalMean fun x => sea_profile c l i (inPanel c x) * sea_profile c l i (inPanel c x)) = 1
  rw [← Complex.ofReal_mul, Complex.ofReal_eq_one,
    intervalMean_congr fun x hx => congrArg _ (H.expand D.lt_add_one hx),
    intervalMean_mul_sum _ H.continuous] at unit
  --> unit : (synth_half_width c * ∑ i_1 ∈ range (D + 1), (intervalMean fun y => zonal i_1 y * sea_profile c l i (inPanel c y)) * intervalMean fun x => sea_profile c l i (inPanel c x) * zonal i_1 x) = 1
  simp only [mul_comm _ (zonal _ _), ← sq] at unit
  --> unit : synth_half_width c * ∑ x ∈ range (D + 1), (intervalMean fun y => zonal x y * sea_profile c l i (inPanel c y)) ^ 2 = 1
  have := (hasExpType_zonalSum one_pos (D + 1)
    fun k => intervalMean fun y => zonal k y * sea_profile c l i (inPanel c y)).norm_le θ
  --> this : ‖zonalSum (D + 1) (fun k => ↑(intervalMean fun y => zonal k y * sea_profile c l i (inPanel c y))) (cos θ)‖ ≤ ↑(D + 1) * √(∑ l_1 ∈ range (D + 1), ‖↑(intervalMean fun y => zonal l_1 y * sea_profile c l i (inPanel c y))‖ ^ 2)
  simp only [zonalSum, ← Complex.ofReal_mul, ← Complex.ofReal_sum,
    ← H.expand D.lt_add_one (cos_mem_Icc θ), Complex.norm_real, norm_eq_abs, sq_abs,
    Nat.cast_add_one, eq_inv_of_mul_eq_one_right unit] at this
  --> this : |sea_profile c l i (inPanel c (cos θ))| ≤ (↑D + 1) * √(synth_half_width c)⁻¹
  grw [this, ← (half_width_mem c).1]; /-> ⊢ (↑D + 1) * √(1 / 2)⁻¹ ≤ (↑D + 1) * √2 -/ simp

/-- A filtered partial wave of a table is a polynomial of known degree and size, which bounds it at
complex points. -/
theorem Suits.hasExpType (H : Suits f t) (hf : f < 2) (hs : s < synth_sheets)
    (hl : l < sea_degrees t) (hη : 0 < η) (kind : ℕ) :
    HasExpType η (synth_panel_degree (f + 2 * s)) (synth_row_size t s l) fun θ =>
      (filter f kind s l (inPanel (f + 2 * s) (cos θ)) *
        tableRow t s l (inPanel (f + 2 * s) (cos θ)) : ℝ) := by
  have degree := H.degrees_le s hs l hl
  --> degree : synth_row_degree t s l ≤ synth_panel_degree (sea_panel t s)
  simp only [synth_row_degree, synth_row_size, tableRow, sea_panel, H.panel_eq, mul_sum, sum_mul,
    Complex.ofReal_sum] at degree ⊢
  --> degree : (if sea_terms t s l = 0 then 0 else 2 + if f + 2 * s = 0 then l + 2 * sea_terms t s l else sea_terms t s l) ≤ synth_panel_degree (f + 2 * s)
  --> ⊢ HasExpType η (↑(synth_panel_degree (f + 2 * s))) (∑ i ∈ range (sea_terms t s l), |sea_coeff t s l i| * ((↑(synth_panel_degree (f + 2 * s)) + 1) * √2)) fun θ => ∑ i ∈ range (sea_terms t s l), ↑(… * (sea_coeff t s l i * sea_profile (f + 2 * s) l i (inPanel (f + 2 * s) (cos θ))))
  refine .sum hη fun i hi => ?_
  --> i : ℕ;  hi : i ∈ range (sea_terms t s l)
  --> ⊢ HasExpType η (↑(synth_panel_degree (f + 2 * s))) (|sea_coeff t s l i| * …) fun θ => …
  have line := IsPolynomial.linear (inPanel (f + 2 * s)) (by intro; unfold inPanel; /-> ⊢ (↑(f + 2 * s) + 1 + synth_half_width (f + 2 * s) * (1 - 1) - (↑(f + 2 * s) + 1 + synth_half_width (f + 2 * s) * (0 - 1))) * x✝ + (↑(f + 2 * s) + 1 + synth_half_width (f + 2 * s) * (0 - 1)) = ↑(f + 2 * s) + 1 + synth_half_width (f + 2 * s) * (x✝ - 1) -/ ring)
  --> line : IsPolynomial 1 (inPanel (f + 2 * s))
  have low : 3 + (if f + 2 * s = 0 then l + 1 + 2 * i else i) ≤ synth_panel_degree (f + 2 * s) := by
    grind
  obtain ⟨P, le, e⟩ := (((isPolynomial_filter (f := f) (kind := kind) (s := s) (l := l)).mul
    ((isPolynomial_profile _ l i).const_mul (sea_coeff t s l i))).comp line).mono low
  --> P : Polynomial ℝ;  le : P.natDegree ≤ synth_panel_degree (f + 2 * s)
  --> e : ∀ (x : ℝ), Polynomial.eval x P = (fun x => filter f kind s l (inPanel (f + 2 * s) x) * (sea_coeff t s l i * sea_profile (f + 2 * s) l i (inPanel (f + 2 * s) x))) x
  refine (HasExpType.of_polynomial (m := 0) (c := 1) hη le (by simp [e]) fun θ => ?_).mono
    (by simp) le_rfl
  --> θ : ℝ  ⊢ ‖…‖ ≤ |sea_coeff t s l i| * ((↑(synth_panel_degree (f + 2 * s)) + 1) * √2)
  refine (Complex.norm_real _).trans_le ((abs_mul_le (e := 1) ?_
    (abs_mul_le le_rfl (abs_profile_le
      (((isPolynomial_profile _ l i).comp line).mono (le_of_add_le_right low)) θ))).trans_eq
    (one_mul _))
  --> ⊢ |filter f kind s l (inPanel (f + 2 * s) (cos θ))| ≤ 1
  rw [filter]
  --> ⊢ |if 4 ≤ kind ∧ f + s = 0 then 0 else (-1) ^ (kind * l + kind / 2) * if 4 ≤ kind ∧ s = 0 then sea_structure (inPanel (f + 2 * s) (cos θ)) else 1| ≤ 1
  split_ifs <;> simp
  --> h✝¹ : ¬(4 ≤ kind ∧ f + s = 0);  h✝ : 4 ≤ kind ∧ s = 0
  --> ⊢ |sea_structure (inPanel (f + 2 * s) (cos θ))| ≤ 1
  have on : inPanel (f + 2 * s) (cos θ) ∈ Set.Icc 0 2 := by
    have := cos_mem_Icc θ
    --> this : cos θ ∈ Set.Icc (-1) 1
    simp [show f + 2 * s = 1 by omega, inPanel, synth_half_width]
    --> ⊢ 0 ≤ 1 + cos θ ∧ 1 + cos θ ≤ 2
    grind
  have := structureFactor_mem on.1
  --> this : structureFactor (inPanel (f + 2 * s) (cos θ)) ∈ Set.Icc 0 1
  rw [structureFactor, min_eq_left on.2] at this
  --> this : sea_structure (inPanel (f + 2 * s) (cos θ)) ∈ Set.Icc 0 1
  exact (abs_of_nonneg this.1).trans_le this.2

/-- The plane wave grows like a polynomial whose degree is proportional to the distance. -/
theorem hasExpType_triple (hη : 0 < η) (hr : ‖r‖ ≤ synth_reach) (n m : Dir) :
    HasExpType η (synth_half_width c * synth_reach * (sinh η / η)) 1 fun θ =>
      triple (axialWave (inPanel c (cos θ))) (zonal l ·) (zonal k ·) r n m := by
  have unit (l) (n : Dir) : NormLe 𝕊 (fun ω => zonal l ⟪ω.1, n⟫) 1 :=
    ((normLe_zonal l).comp n.measurePreserving_inner).congr fun _ => by rw [real_inner_comm]
  refine (HasExpType.integral hη (.of_forall fun ω => ?_)
    (fun _ => Continuous.measurable (by fun_prop)) ((unit l n).integrable_mul (unit k m)).norm).mono
    le_rfl (((unit l n).integral_norm_mul_le (unit k m)).trans (by simp))
  --> ω : Dir
  --> ⊢ HasExpType η … ‖↑(zonal l ⟪↑ω, ↑n⟫) * ↑(zonal k ⟪↑ω, ↑m⟫)‖ fun θ => axialWave (inPanel c (cos θ)) ⟪↑ω, r⟫ * ((fun x => ↑(zonal l x)) ⟪↑ω, ↑n⟫ * (fun x => ↑(zonal k x)) ⟪↑ω, ↑m⟫)
  have half : 0 ≤ synth_half_width c := le_trans (by simp) (half_width_mem c).1
  refine ((((hasExpType_axialWave hη
    (abs_mul_le (abs_of_nonneg half).le ((ω.abs_inner_le r).trans hr))).const_mul
    (norm_axialWave (x := inPanel c 0) ⟪r, ω⟫).le).const_mul
    (c := zonal l ⟪ω.1, n⟫ * zonal k ⟪ω.1, m⟫) le_rfl).congr fun θ => ?_).mono le_rfl (by simp)
  --> θ : ℝ  ⊢ … * (axialWave (inPanel c 0) ⟪r, ↑ω⟫ * axialWave (synth_half_width c * ⟪r, ↑ω⟫) (cos θ)) = …
  rw [mul_comm, axialWave, axialWave, axialWave, ← Complex.exp_add, real_inner_comm r]
  --> ⊢ Complex.exp (-(↑(inPanel c 0) * (↑⟪r, ↑ω⟫ * I)) + -(↑(synth_half_width c * ⟪r, ↑ω⟫) * (↑(cos θ) * I))) * (↑(zonal l ⟪↑ω, ↑n⟫) * ↑(zonal k ⟪↑ω, ↑m⟫)) = Complex.exp (-(↑(inPanel c (cos θ)) * (↑⟪r, ↑ω⟫ * I))) * …
  congr 2; push_cast [inPanel]; /-> ⊢ -((↑c + 1 + ↑(synth_half_width c) * (0 - 1)) * (↑⟪r, ↑ω⟫ * I)) + -(↑(synth_half_width c) * ↑⟪r, ↑ω⟫ * (Complex.cos ↑θ * I)) = -((↑c + 1 + ↑(synth_half_width c) * (Complex.cos ↑θ - 1)) * (↑⟪r, ↑ω⟫ * I)) -/ ring

/-- The nodes of a family are those of its panels, in turn. -/
theorem HasRules.sum_nodes (H : HasRules) (hf : f < 2) (F : ℕ → ℝ → ℂ) :
    ∑ j ∈ range (synth_nodes f), (synth_root f j ^ 2 : ℝ) * F (synth_sheet f j) (synth_number f j) =
      ∑ s ∈ range synth_sheets, synth_half_width (f + 2 * s) *
        gaussMean (synth_panel_rule (f + 2 * s)) fun x => F s (inPanel (f + 2 * s) x) := by
  rw [sum_congr rfl fun j hj => by
    --> j : ℕ;  hj : j ∈ range (synth_nodes f)
    --> ⊢ ↑(synth_root f j ^ 2) * F (synth_sheet f j) (synth_number f j) = ?m.82 j
    rw [synth_root, synth_number, ite_eq_right (mem_range.1 hj).not_ge,
      ite_eq_right (mem_range.1 hj).not_ge]]
  --> ⊢ ∑ j ∈ range (synth_nodes f), ↑(√(if f < 2 then synth_node 1 f j else 2 / π * move_step) ^ 2) * F (synth_sheet f j) (if f < 2 then synth_node 0 f j else move_number j) = …
  simp only [synth_nodes, hf, ite_true]
  --> ⊢ ∑ x ∈ range (synth_sheet_start f synth_sheets), ↑(√(synth_node 1 f x) ^ 2) * F (synth_sheet f x) (synth_node 0 f x) = …
  rw [synth_sheet_start, sum_range_sum]
  --> ⊢ ∑ b ∈ range synth_sheets, ∑ i ∈ range (2 * sea_rule_size (synth_panel_rule (f + 2 * b))), ↑(√(synth_node 1 f (∑ e ∈ range b, 2 * sea_rule_size (synth_panel_rule (f + 2 * e)) + i)) ^ 2) * F (synth_sheet f (∑ e ∈ range b, 2 * sea_rule_size (synth_panel_rule (f + 2 * e)) + i)) (synth_node 0 f (∑ e ∈ range b, 2 * sea_rule_size (synth_panel_rule (f + 2 * e)) + i)) = …
  refine sum_congr rfl fun s hs => ?_
  --> s : ℕ;  hs : s ∈ range synth_sheets
  --> ⊢ ∑ i ∈ range (2 * sea_rule_size (synth_panel_rule (f + 2 * s))), ↑(√(synth_node 1 f (∑ e ∈ range s, … + i)) ^ 2) * F (synth_sheet f (∑ e ∈ range s, … + i)) (synth_node 0 f (∑ e ∈ range s, … + i)) = …
  rw [← synth_sheet_start,
    sum_congr rfl fun i hi => by
      --> i : ℕ;  hi : i ∈ range (2 * sea_rule_size (synth_panel_rule (f + 2 * s)))
      --> ⊢ ↑(√(synth_node 1 f (synth_sheet_start f s + i)) ^ 2) * F (synth_sheet f (synth_sheet_start f s + i)) (synth_node 0 f (synth_sheet_start f s + i)) = ?m.156 i
      rw [synth_node, synth_node, synth_sheet,
        count_ended (synth_sheet_start.eq_1 f) (mem_range_le hs) (mem_range.1 hi),
        Nat.add_sub_cancel_left],
    two_mul (sea_rule_size _), sum_range_add, ← sum_range_reflect, ← sum_add_distrib, gaussMean,
    mul_sum]
  refine sum_congr rfl fun i hi => ?_
  --> i : ℕ;  hi : i ∈ range (sea_rule_size (synth_panel_rule (f + 2 * s)))  ⊢ (long)
  have := (H (f + 2 * s) (by grind)).1.weight_pos hi
  --> this : 0 < sea_rule_weight (synth_panel_rule (f + 2 * s)) i  ⊢ (long)
  have : 0 ≤ synth_half_width (f + 2 * s) := le_trans (by simp) (half_width_mem _).1
  rw [mem_range] at hi
  --> hi : i < sea_rule_size (synth_panel_rule (f + 2 * s))  ⊢ (long)
  simp (disch := omega) only [synth_panel_node, ite_eq_left, ite_eq_right, Nat.sub_sub_self,
    Nat.add_sub_cancel_left, ite_true]
  rw [sq_sqrt (by positivity)]
  push_cast [inPanel]
  ring

/-- **The overlap of two sources**, as a sum over the nodes of their family. -/
theorem HasRules.norm_pairing_sub_le (H : HasRules) (hf : f < 2)
    {a b : ℕ} (fa : synth_fit_family a = f) (fb : synth_fit_family b = f)
    (ha : Suits f (synth_source a)) (hb : Suits f (synth_source b))
    (hg : Places g r n) (hh : Places h 0 m) (hr : ‖r‖ ≤ synth_reach) :
    ‖pairing (transport g (fitVec a)) (transport h (fitVec b)) -
        ∑ j ∈ range (synth_nodes f),
          triple (axialWave (synth_number f j)) (sourceSum a j) (sourceSum b j) r n (-m)‖ ≤
      ∑ s ∈ range synth_sheets,
        synth_sheet_size a s * synth_sheet_size b s * synth_panel_error (f + 2 * s) := by
  let row (a s l q) := filter f (synth_kind a) s l q * tableRow (synth_source a) s l q
  let F (l k s q) :=
    row a s l q * row b s k q * triple (axialWave q) (zonal l ·) (zonal k ·) r n (-m)
  -- We expand both the overlap and the sum over the nodes, by panel and by the two degrees.
  have each (s s' l k) := pairing_panelVec (l := l) (k := k) (p := row a s l) (p' := row b s' k) hg
    hh (show (f + 2 * s) % 2 = (f + 2 * s') % 2 by omega) (by fun_prop) (by fun_prop)
  --> each : ∀ (s s' l k : ℕ), pairing ((transport g) (panelVec (f + 2 * s) l 0 (row a s l))) ((transport h) (panelVec (f + 2 * s') k 0 (row b s' k))) = if f + 2 * s = f + 2 * s' then (∫ (q : ℝ) in panel (f + 2 * s), ↑(row a s l q) * ↑(row b s' k q) * triple (axialWave q) (fun x => ↑(zonal l x)) (fun x => ↑(zonal k x)) r (↑n) (-↑m)) / 2 else 0
  have left (s : Finset ℕ) (v : ℕ → Orbital) (w) :
      pairing (∑ i ∈ s, v i) w = ∑ i ∈ s, pairing (v i) w := by
    simp only [pairing_comm _ w, pairing_sum]
  have nodes (j) : triple (axialWave (synth_number f j)) (sourceSum a j) (sourceSum b j) r n (-m) =
      ∑ k ∈ range (sea_degrees (synth_source b)), ∑ l ∈ range (sea_degrees (synth_source a)),
        (synth_root f j ^ 2 : ℝ) * F l k (synth_sheet f j) (synth_number f j) := by
    simp only [sourceSum, sourceWave, fa, fb, triple_zonalSum _ _ _ continuous_axialWave,
      ha.source_wave_eq hf, hb.source_wave_eq hf, synth_source_degrees, hf, ite_true]
    congr! 2; push_cast [F, row]; /-> a✝¹ : x✝¹ ∈ range (sea_degrees (synth_source b));  a✝ : x✝ ∈ range (sea_degrees (synth_source a))  ⊢ (long) -/ ring
  simp only [nodes, sum_comm (s := range (synth_nodes f)), H.sum_nodes hf,
    sum_comm (t := range synth_sheets)]
  --> ⊢ ‖… - ∑ y ∈ range synth_sheets, ∑ x ∈ range (sea_degrees (synth_source b)), ∑ x_1 ∈ range (sea_degrees (synth_source a)), ↑(synth_half_width (f + 2 * y)) * gaussMean (synth_panel_rule (f + 2 * y)) fun x_2 => F x_1 x y (inPanel (f + 2 * y) x_2)‖ ≤ …
  simp only [fitVec, hb.sourceVec_eq hf, map_sum, pairing_sum, ← sum_sub_distrib]
  --> ⊢ ‖∑ x ∈ range synth_sheets, ∑ x_1 ∈ …, (pairing ((transport g) (sourceVec (synth_source a) (synth_kind a))) ((transport h) (panelVec (f + 2 * x) x_1 0 fun q => filter f (synth_kind b) x x_1 q * tableRow (synth_source b) x x_1 q)) - ∑ x_2 ∈ …, ↑(synth_half_width (f + 2 * x)) * gaussMean (synth_panel_rule (f + 2 * x)) fun x_3 => F x_2 x_1 x (inPanel (f + 2 * x) x_3))‖ ≤ …
  refine norm_sum_le_of_le _ fun s hs => ?_
  --> s : ℕ;  hs : s ∈ range synth_sheets
  --> ⊢ ‖∑ x ∈ …, (pairing … ((transport h) (panelVec (f + 2 * s) x 0 fun q => filter f (synth_kind b) s x q * tableRow (synth_source b) s x q)) - ∑ x_1 ∈ …, ↑(synth_half_width (f + 2 * s)) * gaussMean (synth_panel_rule (f + 2 * s)) fun x_2 => F x_1 x s (inPanel (f + 2 * s) x_2))‖ ≤ …
  simp only [row] at each
  simp only [ha.sourceVec_eq hf, map_sum, left, each, sum_ite_irrel, sum_const_zero, add_right_inj,
    Nat.mul_right_inj two_ne_zero, sum_ite_eq', hs, ite_true, ← sum_sub_distrib, synth_sheet_size,
    fa, fb, hf, mul_sum, sum_mul, integral_inPanel, ← mul_sub]
  refine norm_sum_le_of_le _ fun k hk => norm_sum_le_of_le _ fun l hl => ?_
  --> k : ℕ;  hk : k ∈ range (sea_degrees (synth_source b));  l : ℕ
  --> hl : l ∈ range (sea_degrees (synth_source a))  ⊢ (long)
  rw [mem_range] at hs hk hl
  -- Each term is then the error of Gauss's rule, for two polynomials times a plane wave.
  --> hs : s < synth_sheets;  hk : k < sea_degrees (synth_source b);  hl : l < sea_degrees (synth_source a)
  --> ⊢ (long)
  obtain ⟨rule, hη⟩ := H (f + 2 * s) (by omega)
  --> rule : IsGauss (synth_panel_rule (f + 2 * s));  hη : 0 < synth_panel_eta (f + 2 * s)  ⊢ (long)
  have half : 0 ≤ synth_half_width (f + 2 * s) := le_trans (by simp) (half_width_mem _).1
  have := (norm_nonneg r).trans hr
  --> this : 0 ≤ synth_reach  ⊢ (long)
  refine (norm_mul_le_of_le ((Complex.norm_of_nonneg half).trans_le (half_width_mem _).2)
    (rule.norm_sub_le (f := fun x => F l k s (inPanel (f + 2 * s) x))
      (((ha.hasExpType hf hs hl hη _).mul (hb.hasExpType hf hs hk hη _)).mul
        (hasExpType_triple hη hr n (-m))) (by positivity))).trans_eq ?_
  simp [synth_panel_error, sea_sinh_eq, ← two_mul]

end Jellium.Sharp.Synth

end

end Jellium.Upper.Sharp.Synthesis.Overlap

section Jellium.Upper.Sharp.Synthesis.Azimuth

/-!
# The sum over the orders

On a ring, an overlap is a sum of cosines. Some terms change their sign with the second dipole, and
some at the supplementary azimuth. We sum these four kinds apart, and so get four mirror images for
the price of one.

A *ring* consists of the nodes that differ only in their azimuth `φ`. There the coefficient of
`cos (m φ)` is `w 0 m ± w 1 m`, with the sign of the second dipole. We multiply each of the four
sums by a *gain* over `2³²`, which takes it to the range of its task, and call the result a *part*.

## Main statement

* `isTwin_ringTwin`: the error of the twin at a node.
-/

open Real Finset Numerics Jellium.Sharp.Sea

noncomputable section

namespace Jellium.Sharp.Synth

/-- The sum of `N` cosines, whose coefficients `w 1` have the sign `(-1) ^ s`. -/
def cosines (N : ℕ) (w : ℕ → ℕ → ℂ) (φ : ℝ) (s : ℕ) : ℂ :=
  ∑ m ∈ range N, ∑ b ∈ range 2, ((-1) ^ (s * b) * cos (m * φ)) • w b m

/-- The checker's twin for `cosines` times `gain / 2³²`, if the coefficients have the twins `B`. If
`t` is 1, it is for the supplementary azimuth `π - φ`. -/
def ringTwin (B : ℕ → ℕ → ℕ) (N gain : ℕ) (φ : ℝ) (s t : ℕ) : ℕ :=
  letI part (c b) := synth_part gain (listSum (B b) (fun m => cos (m * φ)) 0 c N)
  synth_mix s t (part 0 0) (part 0 1) (part 1 0) (part 1 1)

/-- The sum of the moduli of the coefficients `B` of a ring, over `N` orders. -/
def moduli (B : ℕ → ℕ → ℕ) (N : ℕ) : ℝ := ∑ m ∈ range N, ∑ b ∈ range 2, ‖twinBits (B b m)‖

variable {B : ℕ → ℕ → ℕ} {w w' : ℕ → ℕ → ℂ} {N gain x s t : ℕ} {e g φ ψ : ℝ}

theorem twinBits_eq (x : ℕ) : twinBits x = 2 ^ 31 * twinValue x := by
  norm_num [Complex.ext_iff, twinValue, twinBits, bits_eq]

theorem norm_ofLanes_sub_le {F G : ℕ → ℝ} (h : ∀ lane < 2, |F lane - G lane| ≤ e) :
    ‖ofLanes F - ofLanes G‖ ≤ 1.42 * e :=
  (Complex.norm_le_sqrt_two_mul_max _).trans <| mul_le_mul (sqrt_le_iff.2 (by norm_num))
    (max_le (h 0 two_pos) (h 1 one_lt_two)) (by positivity) (by norm_num)

theorem norm_cosines_le : ‖cosines N w φ s‖ ≤ ∑ m ∈ range N, ∑ b ∈ range 2, ‖w b m‖ :=
  norm_sum_le_of_le _ fun _ _ => norm_sum_le_of_le _ fun _ _ => by
    --> ⊢ ‖((-1) ^ (s * x✝¹) * cos (↑x✝³ * φ)) • w x✝¹ x✝³‖ ≤ ‖w x✝¹ x✝³‖
    grw [norm_smul, norm_mul, norm_eq_abs (cos _), abs_cos_le_one]; /-> ⊢ ‖(-1) ^ (s * x✝¹)‖ * 1 * ‖w x✝¹ x✝³‖ ≤ ‖w x✝¹ x✝³‖ -/ simp

theorem cosines_sub : cosines N w φ s - cosines N w' φ s = cosines N (w - w') φ s := by
  simp only [cosines, ← sum_sub_distrib, ← smul_sub, Pi.sub_apply]

/-- A word times a gain, which should be `g`. The result has 30 bits. -/
theorem part_lane (hx : x < 2 ^ 32) (lt : gain < 2 ^ 30) (g : ℝ) :
    letI r := (x * gain + 0x80000000 * (0x40000001 - gain)) / 0x100000000
    r < 2 ^ 30 ∧ |r - 2 ^ 29 - g / 2 ^ 32 * bits x| ≤ (1 + |gain - g|) / 2 := by
  have := Nat.mul_le_mul_right gain (show x ≤ 0xFFFFFFFF by omega)
  --> this : x * gain ≤ 4294967295 * gain
  refine ⟨by omega, abs_le.2 ?_⟩
  --> ⊢ -((1 + |↑gain - g|) / 2) ≤ … ∧ ↑((x * gain + 2147483648 * (1073741825 - gain)) / 4294967296) - 2 ^ 29 - g / 2 ^ 32 * bits x ≤ (1 + |↑gain - g|) / 2
  have floor :=
    div_bounds (d := 0x100000000) (x * gain + 0x80000000 * (0x40000001 - gain)) (by simp)
  --> floor : ↑4294967296 * ↑((x * gain + 2147483648 * (1073741825 - gain)) / 4294967296) ≤ ↑(x * gain + 2147483648 * (1073741825 - gain)) ∧ ↑(x * gain + 2147483648 * (1073741825 - gain)) < ↑4294967296 * (↑((x * gain + 2147483648 * (1073741825 - gain)) / 4294967296) + 1)
  have slip := abs_le.1 (abs_mul_le (le_refl |gain - g|) (abs_word_le hx))
  --> slip : -(|↑gain - g| * 1) ≤ (↑gain - g) * word x ∧ (↑gain - g) * word x ≤ |↑gain - g| * 1
  push_cast [show gain ≤ 0x40000001 by omega, word, bits] at floor slip ⊢
  --> slip : -(|↑gain - g| * 1) ≤ (↑gain - g) * (↑x / 2 ^ 31 - 1) ∧ (↑gain - g) * (↑x / 2 ^ 31 - 1) ≤ |↑gain - g| * 1
  --> floor : 4294967296 * … ≤ ↑x * ↑gain + 2147483648 * (1073741825 - ↑gain) ∧ ↑x * ↑gain + 2147483648 * (1073741825 - ↑gain) < 4294967296 * …
  --> ⊢ -((1 + |↑gain - g|) / 2) ≤ … - g / 2 ^ 32 * (↑x - 2 ^ 31) ∧ … - g / 2 ^ 32 * (↑x - 2 ^ 31) ≤ (1 + |↑gain - g|) / 2
  constructor <;> linarith

/-- Four parts with 30 bits in each lane add up to a twin, with any signs. Nothing is carried from
one lane to the other. -/
theorem mix_spec (r : ℕ → ℕ → ℕ → ℕ) (hs : s < 2) (ht : t < 2)
    (h : ∀ c < 2, ∀ b < 2, ∀ lane < 2, r c b lane < 2 ^ 30) :
    letI part (c b) := r c b 0 + 0x100000000 * r c b 1
    letI x := synth_mix s t (part 0 0) (part 0 1) (part 1 0) (part 1 1)
    x < 2 ^ 64 ∧ ∀ lane < 2, (sea_half x lane - 2 ^ 31 : ℤ) =
      ∑ c ∈ range 2, ∑ b ∈ range 2, (-1) ^ (t * c + s * b) * (r c b lane - 2 ^ 29 : ℤ) := by
  simp only [Nat.forall_lt_succ_right, sum_range_succ] at h ⊢
  interval_cases s <;> interval_cases t <;> simp [synth_mix, sea_half] <;> omega

/-- At the supplementary azimuth, the cosines of odd order change their signs. -/
theorem cos_mirror (h : cos ψ = (-1) ^ t * cos φ) (m : ℕ) :
    cos (m * ψ) = (-1) ^ (t * (m % 2)) * cos (m * φ) := by
  rw [← Int.cast_natCast, ← Polynomial.Chebyshev.T_real_cos, h, ← cos_add_nat_mul_pi,
    Polynomial.Chebyshev.T_real_cos, Int.cast_natCast, mul_add, ← mul_assoc, ← Nat.cast_mul,
    cos_add_nat_mul_pi, pow_mul, pow_mul', ← neg_one_pow_eq_pow_mod_two]

/-- Each lane of the result is exactly the signed sum of four parts, so their errors add. -/
theorem isTwin_mix (T : ℕ → ℕ → ℕ) (h : ∀ c < 2, ∀ b < 2, T c b < 2 ^ 64) (hs : s < 2) (ht : t < 2)
    (lt : gain < 2 ^ 30) (g : ℝ) :
    letI part (c b) := synth_part gain (T c b)
    IsTwin (synth_mix s t (part 0 0) (part 0 1) (part 1 0) (part 1 1))
      ((g / 2 ^ 32) • ∑ c ∈ range 2, ∑ b ∈ range 2, (-1 : ℝ) ^ (t * c + s * b) • twinBits (T c b))
      (3 + 3 * |gain - g|) := by
  have part {c b} (hc : c < 2) (hb : b < 2) (lane) := part_lane (x := sea_half (T c b) lane)
    (by have := h c hc b hb; rw [sea_half]; split_ifs <;> omega) lt g
  --> part : ∀ {c b : ℕ}, c < 2 → b < 2 → ∀ (lane : ℕ), (sea_half (T c b) lane * gain + 2147483648 * (1073741825 - gain)) / 4294967296 < 2 ^ 30 ∧ |↑((sea_half (T c b) lane * gain + 2147483648 * (1073741825 - gain)) / 4294967296) - 2 ^ 29 - g / 2 ^ 32 * bits (sea_half (T c b) lane)| ≤ (1 + |↑gain - g|) / 2
  generalize e : synth_mix s t _ _ _ _ = x
  --> x : ℕ
  --> e : synth_mix s t ((fun c b => synth_part gain (T c b)) 0 0) ((fun c b => synth_part gain (T c b)) 0 1) ((fun c b => synth_part gain (T c b)) 1 0) ((fun c b => synth_part gain (T c b)) 1 1) = x
  --> ⊢ IsTwin x … (3 + 3 * |↑gain - g|)
  obtain ⟨fits, lanes⟩ := mix_spec _ hs ht fun _ hc _ hb lane _ => (part hc hb lane).1
  simp only [synth_part] at e
  rw [e] at fits lanes
  --> fits : x < 2 ^ 64
  --> lanes : ∀ lane < 2, ↑(sea_half x lane) - 2 ^ 31 = ∑ c ∈ range 2, ∑ b ∈ range 2, (-1) ^ (t * c + s * b) * (↑((sea_half (T c b) lane * gain + 2147483648 * (1073741825 - gain)) / 4294967296) - 2 ^ 29)
  refine ⟨fits, le_of_eq_of_le (congrArg (‖_ - ·‖) ?_) <| (norm_ofLanes_sub_le
    (G := fun lane => ∑ c ∈ range 2, ∑ b ∈ range 2,
      (-1) ^ (t * c + s * b) * (g / 2 ^ 32 * bits (sea_half (T c b) lane)))
    (e := ∑ _c ∈ range 2, ∑ _b ∈ range 2, (1 + |gain - g|) / 2) fun lane hl => ?_).trans
    (by norm_num; /-> ⊢ 71 / 50 * (2 * (2 * ((1 + |↑gain - g|) / 2))) ≤ 3 + 3 * |↑gain - g| -/ linarith [abs_nonneg (gain - g)])⟩
  --> ⊢ (g / 2 ^ 32) • … = ofLanes fun lane => ∑ c ∈ range 2, ∑ b ∈ range 2, (-1) ^ (t * c + s * b) * (g / 2 ^ 32 * bits (sea_half (T c b) lane))
  · simp only [Complex.ext_iff, Complex.re_sum, Complex.im_sum, Complex.smul_re, Complex.smul_im,
      twinBits, ofLanes_re, ofLanes_im, smul_eq_mul, mul_sum, mul_left_comm, and_self]
  --> lane : ℕ;  hl : lane < 2
  --> ⊢ |bits (sea_half x lane) - ∑ c ∈ range 2, ∑ b ∈ range 2, (-1) ^ (t * c + s * b) * (g / 2 ^ 32 * bits (sea_half (T c b) lane))| ≤ ∑ _c ∈ range 2, ∑ _b ∈ range 2, (1 + |↑gain - g|) / 2
  have same := congrArg (Int.cast (R := ℝ)) (lanes lane hl)
  --> same : ↑(↑(sea_half x lane) - 2 ^ 31) = ↑(∑ c ∈ range 2, ∑ b ∈ range 2, (-1) ^ (t * c + s * b) * (↑((sea_half (T c b) lane * gain + 2147483648 * (1073741825 - gain)) / 4294967296) - 2 ^ 29))
  simp only [Int.cast_sub, Int.cast_sum, Int.cast_mul, Int.cast_pow, Int.cast_natCast, Int.cast_neg,
    Int.cast_one, Int.cast_ofNat] at same
  --> same : ↑(sea_half x lane) - 2 ^ 31 = ∑ x ∈ range 2, ∑ x_1 ∈ range 2, (-1) ^ (t * x + s * x_1) * (↑((sea_half (T x x_1) lane * gain + 2147483648 * (1073741825 - gain)) / 4294967296) - 2 ^ 29)
  rw [bits, same, ← norm_eq_abs]
  --> ⊢ ‖∑ x ∈ range 2, ∑ x_1 ∈ range 2, (-1) ^ (t * x + s * x_1) * (↑((sea_half (T x x_1) lane * gain + 2147483648 * (1073741825 - gain)) / 4294967296) - 2 ^ 29) - …‖ ≤ …
  simp only [← sum_sub_distrib, ← mul_sub]
  --> ⊢ ‖∑ x ∈ range 2, ∑ x_1 ∈ range 2, (-1) ^ (t * x + s * x_1) * (… - 2 ^ 29 - g / 2 ^ 32 * bits (sea_half (T x x_1) lane))‖ ≤ …
  refine norm_sum_le_of_le _ fun c hc => norm_sum_le_of_le _ fun b hb => ?_
  --> c : ℕ;  hc : c ∈ range 2;  b : ℕ;  hb : b ∈ range 2
  --> ⊢ ‖(-1) ^ (t * c + s * b) * (↑((sea_half (T c b) lane * gain + 2147483648 * (1073741825 - gain)) / 4294967296) - 2 ^ 29 - g / 2 ^ 32 * bits (sea_half (T c b) lane))‖ ≤ (1 + |↑gain - g|) / 2
  rw [norm_eq_abs, abs_mul, abs_neg_one_pow, one_mul]
  --> ⊢ |… - …| ≤ (1 + |↑gain - g|) / 2
  exact (part (mem_range.1 hc) (mem_range.1 hb) lane).2

/-- **The twins of a node and of its mirror images.** The integer `gain` should be `g`. The four
sums err by at most 11 units before that factor, and the rest of the error comes from applying
it. -/
theorem isTwin_ringTwin (h : moduli B N ≤ 2.02e9) (hs : s < 2) (ht : t < 2) (lt : gain < 2 ^ 30)
    (hg : 0 ≤ g) (hψ : cos ψ = (-1) ^ t * cos φ) :
    IsTwin (ringTwin B N gain φ s t) ((g / 2 ^ 32) • cosines N (twinBits <| B · ·) ψ s)
      (g / 2 ^ 32 * 11 + (3 + 3 * |gain - g|)) := by
  have mass : ∑ c ∈ range 2, ∑ b ∈ range 2, ∑ m ∈ alternate N c, ‖twinBits (B b m)‖ ≤ 2.02e9 := by
    simpa only [sum_comm (t := alternate _ _), sum_alternate, moduli] using h
  have sums {c b} (hc : c ∈ range 2) (hb : b ∈ range 2) :=
    isTwin_listSum (m := 0) (w := B b) (N := N) (a := c)
      (by grw [← mass, ← single_le_sum (fun _ _ => by positivity) hc,
        ← single_le_sum (fun _ _ => by positivity) hb])
      (fun m => abs_cos_le_one (m * φ)) (by simp)
  -- Sort the terms by the parity `c` of their order, and by their kind `b`.
  --> sums : ∀ {c b : ℕ}, c ∈ range 2 → b ∈ range 2 → IsTwin (listSum (B b) (fun m => cos (↑m * φ)) 0 c N) (∑ i ∈ alternate N c, cos (↑i * φ) • twinBits (B b i)) (0.72 + 38e-10 * ∑ i ∈ alternate N c, ‖twinBits (B b i)‖)
  have split : cosines N (twinBits <| B · ·) ψ s =
      ∑ c ∈ range 2, ∑ b ∈ range 2,
        (-1 : ℝ) ^ (t * c + s * b) • ∑ m ∈ alternate N c, cos (m * φ) • twinBits (B b m) := by
    simp only [smul_sum, sum_comm (t := alternate _ _), sum_alternate, cosines, cos_mirror hψ,
      smul_smul]
    --> ⊢ ∑ x ∈ range N, ∑ x_1 ∈ range 2, ((-1) ^ (s * x_1) * ((-1) ^ (t * (x % 2)) * cos (↑x * φ))) • twinBits (B x_1 x) = ∑ i ∈ range N, ∑ x ∈ range 2, ((-1) ^ (t * (i % 2) + s * x) * cos (↑i * φ)) • twinBits (B x i)
    congr! 3; /-> a✝¹ : x✝¹ ∈ range N;  a✝ : x✝ ∈ range 2  ⊢ (-1) ^ (s * x✝) * ((-1) ^ (t * (x✝¹ % 2)) * cos (↑x✝¹ * φ)) = (-1) ^ (t * (x✝¹ % 2) + s * x✝) * cos (↑x✝¹ * φ) -/ ring
  refine (isTwin_mix _
    (fun _ hc _ hb => (sums (mem_range.2 hc) (mem_range.2 hb)).lt) hs ht lt g).mono ?_
  --> ⊢ ‖(g / 2 ^ 32) • ∑ c ∈ range 2, ∑ b ∈ range 2, (-1) ^ (t * c + s * b) • twinBits (listSum (B b) (fun m => cos (↑m * φ)) 0 c N) - (g / 2 ^ 32) • …‖ + (3 + 3 * |↑gain - g|) ≤ g / 2 ^ 32 * 11 + (3 + 3 * |↑gain - g|)
  simp only [split, ← smul_sub, ← sum_sub_distrib]
  --> ⊢ ‖(g / 2 ^ 32) • ∑ x ∈ range 2, ∑ x_1 ∈ range 2, (-1) ^ (t * x + s * x_1) • (twinBits (listSum (B x_1) (fun m => cos (↑m * φ)) 0 x N) - ∑ m ∈ alternate N x, cos (↑m * φ) • twinBits (B x_1 m))‖ + (3 + 3 * |↑gain - g|) ≤ …
  rw [norm_smul_of_nonneg (by positivity)]
  --> ⊢ g / 2 ^ 32 * ‖…‖ + (3 + 3 * |↑gain - g|) ≤ …
  gcongr
  --> ⊢ ‖∑ x ∈ range 2, ∑ x_1 ∈ range 2, (-1) ^ (t * x + s * x_1) • (twinBits (listSum (B x_1) (fun m => cos (↑m * φ)) 0 x N) - ∑ m ∈ alternate N x, cos (↑m * φ) • twinBits (B x_1 m))‖ ≤ 11
  refine (norm_sum_le_of_le _ fun c hc => norm_sum_le_of_le _ fun b hb =>
    (sums hc hb).near.trans_eq' (by simp [-Complex.ofReal_cos])).trans ?_
  --> ⊢ ∑ b ∈ range 2, ∑ b_1 ∈ range 2, (0.72 + 38e-10 * ∑ i ∈ alternate N b, ‖twinBits (B b_1 i)‖) ≤ 11
  simp only [sum_add_distrib, ← mul_sum]
  --> ⊢ ∑ x ∈ range 2, ∑ x ∈ range 2, 0.72 + 38e-10 * ∑ i ∈ range 2, ∑ i_1 ∈ range 2, ∑ i ∈ alternate N i, ‖twinBits (B i_1 i)‖ ≤ 11
  grw [mass]; /-> ⊢ ∑ x ∈ range 2, ∑ x ∈ range 2, 0.72 + 38e-10 * 202e7 ≤ 11 -/ norm_num

end Jellium.Sharp.Synth

end

end Jellium.Upper.Sharp.Synthesis.Azimuth

section Jellium.Upper.Sharp.Synthesis.Mass

/-!
# The size of an overlap on a whole ring

On a ring it is a sum of cosines, so the moduli of their coefficients bound the twins at all
azimuths. If we add the twins for both signs of the second dipole, half of these terms cancel.

With this *mass*, the checker can skip a ring that matters little (`LeadingOrder/Glance.lean`). The
overlaps from number 11 on give the *echoes*, which tell how much a hole feels the other kick. Of
those it needs only the real part that both signs share.

## Main statement

* `massLe_ringTwin`: the checker's mass is such a bound.
-/

open Real Finset Numerics Jellium.Sharp.Sea

noncomputable section

namespace Jellium.Sharp.Synth

/-- What a mass says about overlap `o`, if that has the values `z 0` and `z 1` for the two signs of
the second dipole. It bounds both moduli, or for an echo just the mean of the real parts. -/
def MassLe (o : ℕ) (z : ℕ → ℂ) (mass : ℝ) : Prop :=
  if o < 11 then ∀ s < 2, ‖z s‖ ≤ mass else |(z 0 + z 1).re| ≤ 2 * mass

/-- The checker's mass, for two lists of `N` twins that follow one another in the table `T`. -/
def listsMass (T : ℕ → ℕ) (o gain first N : ℕ) : ℕ :=
  synth_ring_mass gain <|
    if o < 11 then ∑ p ∈ range (2 * N), synth_modulus (T (first + p))
    else ∑ m ∈ range N, synth_distance (sea_half (T (first + m)) 0) synth_nil

variable {o N gain first t : ℕ} {z z' : ℕ → ℂ} {w : ℕ → ℕ → ℂ} {e g φ mass : ℝ}

theorem MassLe.congr (h : MassLe o z e) (eq : ∀ s < 2, z' s = z s) : MassLe o z' e := by
  simpa +contextual [MassLe, eq, -Order.lt_two_iff] using h

theorem abs_bits_eq (x : ℕ) : |bits x| = synth_distance x synth_nil := by
  norm_num [cast_distance, bits, synth_nil]

/-- The modulus of a complex number is at most its larger part plus half the smaller one, since that
octagon lies within the circle. -/
theorem norm_twinBits_le (x : ℕ) : ‖twinBits x‖ ≤ synth_modulus x := by
  have octagon (a b : ℕ) : a ^ 2 + b ^ 2 ≤ (a + b - min a b / 2) ^ 2 := by
    have := Nat.mul_le_mul (min_le_max (a := a) (b := b))
      (show min a b ≤ 2 * ((min a b + 1) / 2) by omega)
    --> this : min a b * min a b ≤ max a b * (2 * ((min a b + 1) / 2))
    rw [← fn_min_add_fn_max (· ^ 2) a b, show a + b - _ = max a b + (min a b + 1) / 2 by omega]
    --> ⊢ min a b ^ 2 + max a b ^ 2 ≤ (max a b + (min a b + 1) / 2) ^ 2
    linarith only [this, Nat.zero_le (((min a b + 1) / 2) ^ 2)]
  rw [Complex.norm_eq_sqrt_sq_add_sq, sqrt_le_left (by positivity)]
  --> ⊢ (twinBits x).re ^ 2 + (twinBits x).im ^ 2 ≤ ↑(synth_modulus x) ^ 2
  simp only [twinBits, ofLanes_re, ofLanes_im, ← sq_abs (bits _), abs_bits_eq]
  --> ⊢ ↑(synth_distance (sea_half x 0) synth_nil) ^ 2 + ↑(synth_distance (sea_half x 1) synth_nil) ^ 2 ≤ ↑(synth_modulus x) ^ 2
  exact_mod_cast octagon _ _

/-- The coefficients of a sum of cosines give a mass for anything close to it. -/
theorem massLe_of_near (hg : 0 ≤ g) (near : ∀ s < 2, ‖z s - g • cosines N w φ s‖ ≤ e)
    (le : g * ∑ m ∈ range N, (if o < 11 then ∑ b ∈ range 2, ‖w b m‖ else |(w 0 m).re|) + e ≤ mass) :
    MassLe o z mass := by
  unfold MassLe
  --> ⊢ if o < 11 then ∀ s < 2, ‖z s‖ ≤ mass else |(z 0 + z 1).re| ≤ 2 * mass
  split_ifs at le ⊢
  --> h✝ : o < 11;  le : g * ∑ x ∈ range N, ∑ b ∈ range 2, ‖w b x‖ + e ≤ mass  ⊢ ∀ s < 2, ‖z s‖ ≤ mass
  · intro s hs
    --> s : ℕ;  hs : s < 2
    grw [← le, norm_le_insert' _ (g • _), near s hs, norm_smul_of_nonneg hg, norm_cosines_le]
  -- In the mean over both signs, only the coefficients `w 0` remain.
  --> h✝ : ¬o < 11;  le : g * ∑ x ∈ range N, |(w 0 x).re| + e ≤ mass  ⊢ |(z 0 + z 1).re| ≤ 2 * mass
  have even : ∑ m ∈ range N, (w 0 m).re * cos (m * φ) =
      (cosines N w φ 0 + cosines N w φ 1).re / 2 := by
    simp only [cosines, ← sum_add_distrib, Complex.re_sum, sum_div]
    --> ⊢ … = ∑ x ∈ range N, ∑ i ∈ range 2, (((-1) ^ (0 * i) * cos (↑x * φ)) • w i x + ((-1) ^ (1 * i) * cos (↑x * φ)) • w i x).re / 2
    exact sum_congr rfl fun _ _ => by simp [sum_range_succ, -Complex.ofReal_cos]; /-> x✝ : x✝¹ ∈ range N  ⊢ (w 0 x✝¹).re * cos (↑x✝¹ * φ) = cos (↑x✝¹ * φ) * (w 0 x✝¹).re -/ ring
  have even := abs_le.1 (abs_mul_le (abs_of_nonneg hg).le
    (even ▸ abs_sum_mul_le fun (m : ℕ) _ => abs_cos_le_one (m * φ)))
  --> even : -(g * ∑ n ∈ range N, |(w 0 n).re|) ≤ g * (… / 2) ∧ g * ((cosines N w φ 0 + cosines N w φ 1).re / 2) ≤ g * ∑ n ∈ range N, |(w 0 n).re|
  have real (s hs) := abs_le.1 ((Complex.abs_re_le_norm _).trans (near s hs))
  --> real : ∀ s < 2, -e ≤ (z s - g • cosines N w φ s).re ∧ (z s - g • cosines N w φ s).re ≤ e
  simp only [Complex.sub_re, Complex.add_re, Complex.smul_re, smul_eq_mul, abs_le] at real even ⊢
  --> even : -(g * ∑ n ∈ range N, |(w 0 n).re|) ≤ g * (((cosines N w φ 0).re + (cosines N w φ 1).re) / 2) ∧ g * (((cosines N w φ 0).re + (cosines N w φ 1).re) / 2) ≤ g * ∑ n ∈ range N, |(w 0 n).re|
  --> real : ∀ s < 2, -e ≤ (z s).re - g * (cosines N w φ s).re ∧ (z s).re - g * (cosines N w φ s).re ≤ e
  --> ⊢ -(2 * mass) ≤ (z 0).re + (z 1).re ∧ (z 0).re + (z 1).re ≤ 2 * mass
  constructor <;> linarith [real 0 two_pos, real 1 one_lt_two]

/-- **The mass of a ring bounds all its twins.** -/
theorem massLe_ringTwin {B : ℕ → ℕ → ℕ} {T : ℕ → ℕ} (h : moduli B N ≤ 2.02e9)
    (stores : ∀ b < 2, ∀ m < N, T (first + b * N + m) = B b m) (ht : t < 2) (lt : gain < 2 ^ 30) :
    MassLe o (fun s => twinBits (ringTwin B N gain φ s t)) (listsMass T o gain first N) := by
  have round {total : ℕ} {u : ℝ} (le : u ≤ total) :
      gain / 2 ^ 32 * u + (gain / 2 ^ 32 * 11 + (3 + 3 * |(gain - gain : ℝ)|)) ≤
        synth_ring_mass gain total := by
    have := (div_bounds (d := 0x100000000) (gain * total) (by simp)).2
    --> this : ↑(gain * total) < ↑4294967296 * (↑(gain * total / 4294967296) + 1)
    grw [le, sub_self, abs_zero, synth_ring_mass]
    --> ⊢ ↑gain / 2 ^ 32 * ↑total + (↑gain / 2 ^ 32 * 11 + (3 + 3 * 0)) ≤ ↑(gain * total / 4294967296 + 7)
    rify at lt this ⊢; /-> lt : ↑gain < 2 ^ 30;  this : ↑gain * ↑total < 4294967296 * (↑(gain * total / 4294967296) + 1)  ⊢ ↑gain / 2 ^ 32 * ↑total + (↑gain / 2 ^ 32 * 11 + (3 + 3 * 0)) ≤ ↑(gain * total / 4294967296) + 7 -/ linarith
  refine massLe_of_near (by positivity) (fun s hs =>
    (isTwin_ringTwin h hs ht lt gain.cast_nonneg (cos_add_nat_mul_pi φ t)).near) (round ?_)
  --> ⊢ (∑ m ∈ range N, if o < 11 then ∑ b ∈ range 2, ‖twinBits (B b m)‖ else |(twinBits (B 0 m)).re|) ≤ ↑(if o < 11 then ∑ p ∈ range (2 * N), synth_modulus (T (first + p)) else ∑ m ∈ range N, synth_distance (sea_half (T (first + m)) 0) synth_nil)
  split_ifs
  --> h✝ : o < 11
  --> ⊢ ∑ x ∈ range N, ∑ b ∈ range 2, ‖twinBits (B b x)‖ ≤ ↑(∑ p ∈ range (2 * N), synth_modulus (T (first + p)))
  · rw [Nat.cast_sum, mul_comm, sum_range_blocks, sum_comm]
    --> ⊢ ∑ y ∈ range 2, ∑ x ∈ range N, ‖twinBits (B y x)‖ ≤ ∑ x ∈ range 2, ∑ a ∈ range N, ↑(synth_modulus (T (first + (N * x + a))))
    refine sum_le_sum fun b hb => sum_le_sum fun m hm => ?_
    --> b : ℕ;  hb : b ∈ range 2;  m : ℕ;  hm : m ∈ range N
    --> ⊢ ‖twinBits (B b m)‖ ≤ ↑(synth_modulus (T (first + (N * b + m))))
    grw [← add_assoc, mul_comm, stores b (mem_range.1 hb) m (mem_range.1 hm), norm_twinBits_le]
  --> h✝ : ¬o < 11  ⊢ ∑ x ∈ range N, |(twinBits (B 0 x)).re| ≤ ↑(∑ m ∈ range N, …)
  · rw [Nat.cast_sum]
    --> ⊢ … ≤ ∑ x ∈ range N, ↑(synth_distance (sea_half (T (first + x)) 0) synth_nil)
    exact sum_le_sum fun m hm => by
      --> m : ℕ;  hm : m ∈ range N
      --> ⊢ |(twinBits (B 0 m)).re| ≤ ↑(synth_distance (sea_half (T (first + m)) 0) synth_nil)
      simp [← stores 0 two_pos m (mem_range.1 hm), twinBits, abs_bits_eq]

end Jellium.Sharp.Synth

end

end Jellium.Upper.Sharp.Synthesis.Mass

section Jellium.Upper.Sharp.Synthesis.Convolution

/-!
# The product of two cosine series

A cosine series is half of an even series of exponentials, so the terms of a product are a
convolution. The checker stores each series in both directions from its *centre*, at consecutive
*places* of one table. Then a term of a product is a dot product of two stretches of that table,
which it does by Winograd's trick. Running sums give the blanks and the spares of any stretch.

## Main statements

* `cosineSum_convolution`: the product has the terms `convolution`.
* `totals_convolve`: the checker computes them.
-/

open Real Finset Numerics Jellium.Sharp.Sea
open Complex (I)

noncomputable section

namespace Jellium.Sharp.Synth

/-- Term `n` of series `s`. -/
def term (s n : ℕ) : ℝ := word (synth_series_word s n)

/-- Term `n` of the product of two series of exponentials. -/
def convolution (s t : ℕ) (n : ℤ) : ℝ :=
  ∑ i ∈ Icc (-synth_terms : ℤ) synth_terms, term s i.natAbs * term t (n - i).natAbs

variable {s t n f j p N : ℕ}

theorem series_size_le (s : ℕ) : synth_series_size s ≤ synth_terms := by grind [synth_series_size]

/-- The terms are less than a half, so they can serve both as words and as factors. -/
theorem series_word_spec (s n : ℕ) :
    |bits (synth_series_word s n)| + synth_fine < 2 ^ 31 ∧
    IsFactor synth_fine (synth_series_word s n - synth_fine) (2 * term s n) 0 := by
  have : synth_fine < synth_series_word s n ∧ synth_series_word s n < 3 * synth_fine := by
    simp only [synth_series_word, synth_fine, synth_nil]; split_ifs <;> omega
  refine ⟨?_, by omega, ?_⟩ <;> push_cast [this.1.le] <;> rify [synth_fine] at this ⊢ <;>
    grind [bits, term, word]

theorem term_eq_zero (h : synth_series_size s ≤ n) : term s n = 0 := by
  norm_num [term, synth_series_word, h.not_gt, word, synth_nil]

theorem lt_of_term_mul (h : term s n * term t j ≠ 0) :
    n < synth_series_size s ∧ j < synth_series_size t :=
  (mul_ne_zero_iff.1 h).imp (not_le.1 ∘ mt term_eq_zero) (not_le.1 ∘ mt term_eq_zero)

/-- A product is shorter than its two series together. -/
theorem lt_of_convolution (h : convolution s t n ≠ 0) :
    synth_series_size s ≠ 0 ∧
    synth_series_size t ≠ 0 ∧ n + 1 < synth_series_size s + synth_series_size t := by
  obtain ⟨i, -, ne⟩ := exists_ne_zero_of_sum_ne_zero h
  --> i : ℤ;  ne : term s i.natAbs * term t (↑n - i).natAbs ≠ 0
  have := lt_of_term_mul ne
  --> this : i.natAbs < synth_series_size s ∧ (↑n - i).natAbs < synth_series_size t
  omega

theorem convolution_natAbs (n : ℤ) : convolution s t n.natAbs = convolution s t n := by
  rcases n.natAbs_eq with e | e
  --> e : n = ↑n.natAbs
  · rw [← e]
  --> e : n = -↑n.natAbs
  · exact sum_equiv (.neg ℤ) (by simp; omega) fun i _ => by rw [Equiv.neg_apply]; /-> i : ℤ;  x✝ : i ∈ Icc (-↑synth_terms) ↑synth_terms  ⊢ term s i.natAbs * term t (↑n.natAbs - i).natAbs = term s (-i).natAbs * term t (n - -i).natAbs -/ congr 2 <;> omega

/-- A cosine series is one of exponentials. -/
theorem hasSum_cosineSum {p : ℕ → ℝ} (h : ∀ n ≥ N, p n = 0) :
    HasSum (fun i : ℤ => p i.natAbs * Complex.exp (i * I * synth_angle f j))
      (2 * cosineSum f N p j) := by
  convert hasSum_sum_of_ne_finset_zero (s := Icc (-N : ℤ) N) (L := .unconditional ℤ) fun i hi => ?_
  --> ⊢ 2 * ↑(cosineSum f N p j) = ∑ b ∈ Icc (-↑N) ↑N, ↑(p b.natAbs) * Complex.exp (↑b * I * ↑(synth_angle f j))
  · rw [sum_orders (p ·), ← cosineSum_of_le h N.le_succ, cosineSum, Complex.ofReal_sum, mul_sum]
    --> ⊢ ∑ i ∈ range N.succ, 2 * ↑(p i * synth_cosine f j i) = ∑ m ∈ range (N + 1), ↑(p m) * ↑(↑(if m = 0 then 1 else 2) * cos (↑m * synth_angle f j))
    refine sum_congr rfl fun n _ => ?_
    --> n : ℕ;  x✝ : n ∈ range (N + 1)
    --> ⊢ 2 * ↑(p n * synth_cosine f j n) = ↑(p n) * ↑(↑(if n = 0 then 1 else 2) * cos (↑n * synth_angle f j))
    by_cases e : n = 0 <;> simp [synth_cosine, e] <;> ring
  --> i : ℤ;  hi : i ∉ Icc (-↑N) ↑N  ⊢ ↑(p i.natAbs) * Complex.exp (↑i * I * ↑(synth_angle f j)) = 0
  · simp [h i.natAbs (by simp at hi; /-> hi : -↑N ≤ i → ↑N < i  ⊢ i.natAbs ≥ N -/ omega)]

/-- Multiplying two series convolves their terms. -/
theorem cosineSum_convolution :
    cosineSum f (2 * synth_terms) (convolution s t ·) j =
      2 * (cosineSum f (synth_series_size s) (term s) j *
        cosineSum f (synth_series_size t) (term t) j) := by
  have sizes := And.intro (series_size_le s) (series_size_le t)
  --> sizes : synth_series_size s ≤ synth_terms ∧ synth_series_size t ≤ synth_terms
  have each (s) := hasSum_cosineSum (f := f) (j := j) fun n => @term_eq_zero s n
  --> each : ∀ (s : ℕ), HasSum (fun i => ↑(term s i.natAbs) * Complex.exp (↑i * I * ↑(synth_angle f j))) (2 * ↑(cosineSum f (synth_series_size s) (term s) j))
  have product := hasSum_sum (s := Icc (-synth_terms : ℤ) synth_terms) fun i _ =>
    ((Equiv.subRight i).hasSum_iff.2 (each t)).mul_left
      (term s i.natAbs * Complex.exp (i * I * synth_angle f j))
  --> product : HasSum (fun b => ∑ i ∈ Icc (-↑synth_terms) ↑synth_terms, ↑(term s i.natAbs) * Complex.exp (↑i * I * ↑(synth_angle f j)) * ((fun i => ↑(term t i.natAbs) * Complex.exp (↑i * I * ↑(synth_angle f j))) ∘ ⇑(Equiv.subRight i)) b) (∑ i ∈ Icc (-↑synth_terms) ↑synth_terms, ↑(term s i.natAbs) * Complex.exp (↑i * I * ↑(synth_angle f j)) * (2 * ↑(cosineSum f (synth_series_size t) (term t) j)))
  rw [← sum_mul, (hasSum_sum_of_ne_finset_zero fun i hi => ?_).unique (each s)] at product
  --> product : HasSum … (2 * ↑(cosineSum f (synth_series_size s) (term s) j) * …)
  · have := (hasSum_cosineSum (f := f) (j := j) (N := 2 * synth_terms) (p := (convolution s t ·))
      fun n _ => not_imp_comm.1 lt_of_convolution (by omega)).unique (product.congr_fun fun n => ?_)
    --> this : 2 * ↑(cosineSum f (2 * synth_terms) (fun x => convolution s t ↑x) j) = 2 * ↑(cosineSum f (synth_series_size s) (term s) j) * (2 * ↑(cosineSum f (synth_series_size t) (term t) j))
    · norm_cast at this; /-> this : 2 * cosineSum f (2 * synth_terms) (fun x => convolution s t ↑x) j = 2 * cosineSum f (synth_series_size s) (term s) j * (2 * cosineSum f (synth_series_size t) (term t) j) -/ linarith
    --> n : ℤ
    --> ⊢ ↑(convolution s t ↑n.natAbs) * Complex.exp (↑n * I * ↑(synth_angle f j)) = ∑ i ∈ Icc (-↑synth_terms) ↑synth_terms, ↑(term s i.natAbs) * Complex.exp (↑i * I * ↑(synth_angle f j)) * ((fun i => ↑(term t i.natAbs) * Complex.exp (↑i * I * ↑(synth_angle f j))) ∘ ⇑(Equiv.subRight i)) n
    rw [convolution_natAbs, convolution, Complex.ofReal_sum, sum_mul]
    --> ⊢ ∑ i ∈ Icc (-↑synth_terms) ↑synth_terms, ↑(term s i.natAbs * term t (n - i).natAbs) * … = …
    refine sum_congr rfl fun i _ => ?_
    --> i : ℤ;  x✝ : i ∈ Icc (-↑synth_terms) ↑synth_terms
    --> ⊢ ↑(term s i.natAbs * term t (n - i).natAbs) * Complex.exp (↑n * I * ↑(synth_angle f j)) = ↑(term s i.natAbs) * Complex.exp (↑i * I * ↑(synth_angle f j)) * ((fun i => ↑(term t i.natAbs) * Complex.exp (↑i * I * ↑(synth_angle f j))) ∘ ⇑(Equiv.subRight i)) n
    rw [Function.comp, mul_mul_mul_comm, ← Complex.exp_add]
    --> ⊢ … = ↑(term s i.natAbs) * ↑(term t ((Equiv.subRight i) n).natAbs) * Complex.exp (↑i * I * ↑(synth_angle f j) + ↑((Equiv.subRight i) n) * I * ↑(synth_angle f j))
    simp [sub_mul]
  --> product : HasSum … ((∑ i ∈ Icc (-↑synth_terms) ↑synth_terms, …) * …);  i : ℤ
  --> hi : i ∉ Icc (-↑synth_terms) ↑synth_terms
  --> ⊢ ↑(term s i.natAbs) * Complex.exp (↑i * I * ↑(synth_angle f j)) = 0
  · simp [term_eq_zero (s := s) (n := i.natAbs) (by simp at hi; /-> hi : -↑synth_terms ≤ i → ↑synth_terms < i  ⊢ synth_series_size s ≤ i.natAbs -/ omega)]

/-! ### The checker's convolution -/

/-- Place `p` belongs to series `s`. -/
def IsPlace (s p : ℕ) : Prop :=
  0 < synth_series_size s ∧ synth_first_place s ≤ p ∧
  p ≤ synth_first_place s + 2 * synth_series_size s

/-- Bisection finds the series to which a place belongs. -/
theorem IsPlace.search_eq (h : IsPlace s p) : synth_search synth_series_count 0 p = s := by
  have next (s) :
      synth_first_place (s + 1) = synth_first_place s + 2 * synth_series_size s + 2 := by
    rw [synth_first_place, synth_series_start]; simp [synth_first_place]; /-> ⊢ 2 * (synth_series_start s + synth_series_size s + (s + 1)) = 2 * (synth_series_start s + s) + 2 * synth_series_size s + 2 -/ ring
  have mono : Monotone synth_first_place := monotone_nat_of_le_succ (by simp [next, add_assoc])
  rw [IsPlace] at h
  --> h : 0 < synth_series_size s ∧ synth_first_place s ≤ p ∧ p ≤ synth_first_place s + 2 * synth_series_size s
  suffices ∀ count first, first ≤ s → s < first + count → synth_search count first p = s from
    this _ 0 s.zero_le (by grind [synth_series_size])
  --> ⊢ ∀ (count first : ℕ), first ≤ s → s < first + count → synth_search count first p = s
  intro count first _ _
  --> count first : ℕ;  a✝¹ : first ≤ s;  a✝ : s < first + count
  induction count using Nat.strong_induction_on generalizing first with | h count ih
  --> ih : ∀ m < count, ∀ first ≤ s, s < first + m → synth_search m first p = s
  have := @mono (first + count / 2) s
  --> this : first + count / 2 ≤ s → synth_first_place (first + count / 2) ≤ synth_first_place s
  have := next s ▸ @mono (s + 1) (first + count / 2)
  --> this : s + 1 ≤ first + count / 2 → synth_first_place s + 2 * synth_series_size s + 2 ≤ …
  rw [synth_search]
  --> ⊢ (if count ≤ 1 then first else if p < synth_first_place (first + count / 2) then synth_search (count / 2) first p else synth_search (count - count / 2) (first + count / 2) p) = s
  split_ifs <;> first | omega | apply ih <;> omega

/-- Within a series, the sum over `N` twins is the difference of two running sums. -/
theorem IsPlace.sum_sub_sum (h : IsPlace s p) (room : synth_first_place s + 2 * N ≤ p) (F : ℕ → ℕ) :
    ∑ k ∈ range (synth_twins_behind p), F (p - 2 * k) -
        ∑ k ∈ range (synth_twins_behind (p - 2 * N)), F (p - 2 * N - 2 * k) =
      ∑ k ∈ range N, F (p - k - k) := by
  have earlier : IsPlace s (p - 2 * N) := by unfold IsPlace at *; /-> h : 0 < synth_series_size s ∧ synth_first_place s ≤ p ∧ p ≤ synth_first_place s + 2 * synth_series_size s  ⊢ 0 < synth_series_size s ∧ synth_first_place s ≤ p - 2 * N ∧ p - 2 * N ≤ synth_first_place s + 2 * synth_series_size s -/ omega
  rw [show synth_twins_behind p = N + synth_twins_behind (p - 2 * N) by
    simp only [synth_twins_behind, h.search_eq, earlier.search_eq]; omega, sum_range_add]
  --> ⊢ ∑ x ∈ range N, F (p - 2 * x) + ∑ x ∈ …, F (p - 2 * (N + x)) - ∑ k ∈ range (synth_twins_behind (p - 2 * N)), F (p - 2 * N - 2 * k) = ∑ k ∈ range N, F (p - k - k)
  simp only [Nat.sub_sub, mul_add, Nat.add_sub_cancel, ← two_mul]

/-- The checker visits only the places at which both series can have terms: `count` twins of the
first one, from its term `low` on. -/
theorem exists_convolve_eq (s t n : ℕ) :
    ∃ count ≤ synth_terms, ∃ low : ℤ,
      letI v (i : ℕ) := synth_series_word s (low + i).natAbs
      letI w (i : ℕ) := synth_series_word t (n - (low + i)).natAbs - synth_fine
      convolution s t n =
        ∑ i ∈ range (2 * count), term s (low + i).natAbs * term t (n - (low + i)).natAbs ∧
      synth_convolve s t n =
        synth_zero + blanks synth_fine v count - crosses synth_fine v w count := by
  have sizes := And.intro (series_size_le s) (series_size_le t)
  --> sizes : synth_series_size s ≤ synth_terms ∧ synth_series_size t ≤ synth_terms
  simp only [synth_convolve, synth_centre]
  generalize ha : min (synth_series_size s) _ = ahead
  --> ahead : ℕ;  ha : min (synth_series_size s) (synth_series_size t + n) = ahead  ⊢ (long)
  generalize hc : (_ - n) / 2 = count
  --> count : ℕ;  hc : (min (synth_series_size s + n) (synth_series_size t) + ahead - n) / 2 = count
  --> ⊢ (long)
  refine ⟨count, by omega, ahead - 2 * count, ?_, ?_⟩
  --> ⊢ convolution s t ↑n = ∑ i ∈ range (2 * count), term s (↑ahead - 2 * ↑count + ↑i).natAbs * term t (↑n - (↑ahead - 2 * ↑count + ↑i)).natAbs
  · exact (sum_of_injOn (fun i : ℕ => (ahead - 2 * count + i : ℤ)) (by simp [Set.InjOn])
      (by intro; simp; omega) (fun i _ out => not_imp_comm.1 lt_of_term_mul fun _ =>
        out ⟨(i + 2 * count - ahead).toNat, by simp only [coe_range, Set.mem_Iio]; /-> i : ℤ;  x✝¹ : i ∈ Icc (-↑synth_terms) ↑synth_terms;  out : i ∉ (fun i => ↑ahead - 2 * ↑count + ↑i) '' ↑(range (2 * count));  x✝ : i.natAbs < synth_series_size s ∧ (↑n - i).natAbs < synth_series_size t  ⊢ (i + 2 * ↑count - ↑ahead).toNat < 2 * count ∧ ↑ahead - 2 * ↑count + ↑(i + 2 * ↑count - ↑ahead).toNat = i -/ omega⟩)
      fun _ _ => rfl).symm
  split_ifs with none
  --> none : count = 0
  --> ⊢ synth_zero = synth_zero + blanks synth_fine (fun i => synth_series_word s (↑ahead - 2 * ↑count + ↑i).natAbs) count - crosses synth_fine (fun i => synth_series_word s (↑ahead - 2 * ↑count + ↑i).natAbs) (fun i => synth_series_word t (↑n - (↑ahead - 2 * ↑count + ↑i)).natAbs - synth_fine) count
  · simp [none, blanks, crosses]
  -- Those twins end at the places `p` and `q`, and stay within the margins of their series.
  --> none : ¬count = 0  ⊢ (long)
  have read {s p half i} (h : IsPlace s p ∧ synth_distance (p + half) (synth_centre s) = i) :
      synth_place_word p half = synth_series_word s i := by
    simp only [synth_place_word, h.1.search_eq, h.2]
  simp only [IsPlace, synth_distance, synth_centre] at read
  --> read : ∀ {s p half i : ℕ}, (0 < synth_series_size s ∧ synth_first_place s ≤ p ∧ p ≤ synth_first_place s + 2 * synth_series_size s) ∧ p + half - (synth_first_place s + synth_series_size s + 2) + (synth_first_place s + synth_series_size s + 2 - (p + half)) = i → …
  --> ⊢ (long)
  generalize hp : _ + ahead - 2 = p
  --> p : ℕ;  hp : synth_first_place s + synth_series_size s + 2 + ahead - 2 = p  ⊢ (long)
  generalize hq : _ - n - 2 = q
  --> q : ℕ;  hq : synth_first_place t + synth_series_size t + 2 + ahead - n - 2 = q  ⊢ (long)
  have words : Reverses count (fun k => synth_series_twin (p - k - k)) fun x =>
      synth_lift synth_fine
        (twins (fun i => synth_series_word s (ahead - 2 * count + i : ℤ).natAbs) x) :=
    fun k x _ => congrArg (synth_lift _) (congrArg₂ synth_twin (read (by omega)) (read (by omega)))
  -- So the running sums give their blanks and their spares.
  obtain ⟨first, second⟩ : IsPlace s p ∧ IsPlace t q := by unfold IsPlace; /-> ⊢ (0 < synth_series_size s ∧ synth_first_place s ≤ p ∧ p ≤ synth_first_place s + 2 * synth_series_size s) ∧ 0 < synth_series_size t ∧ synth_first_place t ≤ q ∧ q ≤ synth_first_place t + 2 * synth_series_size t -/ omega
  simp only [synth_series_blank, synth_series_spare]
  rw [first.sum_sub_sum (by omega) (synth_blank _ <| synth_series_twin ·), blanks_eq words,
    second.sum_sub_sum (by omega) (synth_spare _ <| synth_series_factors ·), Nat.sub_right_comm,
    Nat.sub_sub]
  refine congrArg _ (crosses_eq words fun k x _ => congrArg₂ synth_twin ?_ ?_) <;>
    exact congrArg (· - _) (read (by omega))

/-- **One term of a product** is exact, apart from the rounding that any total has. -/
theorem totals_convolve (s t n : ℕ) :
    Totals synth_terms (synth_convolve s t n) (2 ^ 31 * convolution s t n) 0 := by
  obtain ⟨count, short, low, terms, code⟩ := exists_convolve_eq s t n
  --> count : ℕ;  short : count ≤ synth_terms;  low : ℤ
  --> terms : convolution s t ↑n = ∑ i ∈ range (2 * count), term s (low + ↑i).natAbs * term t (↑n - (low + ↑i)).natAbs
  --> code : synth_convolve s t n = synth_zero + blanks synth_fine (fun i => synth_series_word s (low + ↑i).natAbs) count - crosses synth_fine (fun i => synth_series_word s (low + ↑i).natAbs) (fun i => synth_series_word t (↑n - (low + ↑i)).natAbs - synth_fine) count
  have product := winograd (k := count) (fun i _ => (series_word_spec s (low + i).natAbs).1)
    fun i _ => (series_word_spec t (n - (low + i)).natAbs).2
  simp only [bits_eq, ← term.eq_1, mul_mul_mul_comm _ (term ..), ← mul_sum, ← terms] at product
  -- The offset is so large that the subtraction never stops at 0.
  --> product : |2048 * (↑(blanks synth_fine (fun i => synth_series_word s (low + ↑i).natAbs) count) - ↑(crosses synth_fine (fun i => synth_series_word s (low + ↑i).natAbs) (fun i => synth_series_word t (↑n - (low + ↑i)).natAbs - synth_fine) count)) - ↑synth_fine * (2 ^ 31 * 2 * convolution s t ↑n)| ≤ 0 * ∑ x ∈ range (2 * count), |2 ^ 31 * term s (low + ↑x).natAbs| + 4096 * ↑count
  have half (s n) : |term s n| ≤ 1 / 2 := by
    have := (series_word_spec s n).1; push_cast [synth_fine] at this; /-> this : |bits (synth_series_word s n)| + 1073741824 < 2 ^ 31 -/ grind [bits_eq, term]
  have small : |convolution s t n| ≤ count / 2 := by
    grw [terms, abs_sum_le_sum_abs, sum_le_sum fun _ _ => abs_mul_le (half ..) (half ..)]
    --> ⊢ ∑ i ∈ range (2 * count), 1 / 2 * (1 / 2) ≤ ↑count / 2
    simp; /-> ⊢ 2 * ↑count * (2⁻¹ * 2⁻¹) ≤ ↑count / 2 -/ linarith
  rw [Totals, code, cast_tsub]
  --> ⊢ |(max (↑(synth_zero + blanks synth_fine (fun i => synth_series_word s (low + ↑i).natAbs) count) - ↑(crosses synth_fine (fun i => synth_series_word s (low + ↑i).natAbs) (fun i => synth_series_word t (↑n - (low + ↑i)).natAbs - synth_fine) count)) 0 - 2 ^ 52 * ↑synth_terms) / 2 ^ 20 - 2 ^ 31 * convolution s t ↑n| ≤ 0 + ↑synth_terms / 2 ^ 19
  generalize blanks _ _ _ = x, crosses _ _ _ _ = y at *
  --> x y : ℕ;  code : synth_convolve s t n = synth_zero + x - y;  product : |2048 * (↑x - ↑y) - …| ≤ …
  --> ⊢ |(max (↑(synth_zero + x) - ↑y) 0 - 2 ^ 52 * ↑synth_terms) / 2 ^ 20 - 2 ^ 31 * convolution s t ↑n| ≤ 0 + ↑synth_terms / 2 ^ 19
  rify [synth_zero, synth_fine, abs_le] at short small product ⊢
  --> short : ↑count ≤ ↑synth_terms
  --> small : -(↑count / 2) ≤ convolution s t ↑n ∧ convolution s t ↑n ≤ ↑count / 2
  --> product : -(… + 4096 * ↑count) ≤ 2048 * (↑x - ↑y) - 1073741824 * (2 ^ 31 * 2 * convolution s t ↑n) ∧ 2048 * (↑x - ↑y) - 1073741824 * (2 ^ 31 * 2 * convolution s t ↑n) ≤ 0 * ∑ x ∈ range (2 * count), |2 ^ 31 * term s (low + ↑x).natAbs| + 4096 * ↑count
  --> ⊢ -(0 + ↑synth_terms / 2 ^ 19) ≤ (max (4503599627370496 * ↑synth_terms + ↑x - ↑y) 0 - 2 ^ 52 * ↑synth_terms) / 2 ^ 20 - 2 ^ 31 * convolution s t ↑n ∧ (max (4503599627370496 * ↑synth_terms + ↑x - ↑y) 0 - 2 ^ 52 * ↑synth_terms) / 2 ^ 20 - 2 ^ 31 * convolution s t ↑n ≤ 0 + ↑synth_terms / 2 ^ 19
  rw [max_eq_left (by linarith)]
  --> ⊢ -(0 + ↑synth_terms / 2 ^ 19) ≤ (… - ↑y - 2 ^ 52 * ↑synth_terms) / 2 ^ 20 - 2 ^ 31 * convolution s t ↑n ∧ (… - ↑y - 2 ^ 52 * ↑synth_terms) / 2 ^ 20 - 2 ^ 31 * convolution s t ↑n ≤ 0 + ↑synth_terms / 2 ^ 19
  constructor <;> linarith

end Jellium.Sharp.Synth

end

end Jellium.Upper.Sharp.Synthesis.Convolution

section Jellium.Upper.Sharp.Synthesis.Row

/-!
# Rows

A row is the product of partial wave `l` of one dipole and partial wave `k` of the other, summed
over the factors of a task. The checker trims its cosine series, and scales it to fit into words.
Its dot product with the moments of a plane wave is then a radial integral.

Here `f` is the family of the task's wave numbers, `j` is one of its nodes, and `n` is a term of a
series. A *total* is such a term before rounding, and its last bit is worth
`0.8 * synth_worth task`.

## Main statements

* `Row.value_eq`: a row is a cosine series on each band.
* `Row.sum_sqrt_le`: the error from trimming and rounding its terms.
* `Row.isWord_radial`: the radial integral of what we keep.
-/

open Real Finset Numerics Jellium.Sharp.Sea

noncomputable section

namespace Jellium.Sharp.Synth

/-- The fits of a task belong to family `f`, and those of each dipole are alike. -/
def IsTask (task f : ℕ) : Prop :=
  f < 3 ∧ 2 * (synth_terms * synth_factors task) < synth_grain task ∧ 0 < synth_worth task ∧
  0 < synth_range task ∧
  ∀ c < synth_factors task, ∀ side < 2, synth_fit_family (synth_fit task c side) = f ∧
    synth_unit (synth_fit task c side) = synth_unit (synth_fit task 0 side) ∧
    synth_degrees (synth_fit task c side) = synth_task_degrees task side

theorem IsTask.family_lt {task f : ℕ} (h : IsTask task f) : f < 3 := h.1

theorem IsTask.lt_grain {task f : ℕ} (h : IsTask task f) :
    2 * (synth_terms * synth_factors task) < synth_grain task := h.2.1

theorem IsTask.worth_pos {task f : ℕ} (h : IsTask task f) : 0 < synth_worth task := h.2.2.1

theorem IsTask.alike {task f : ℕ} (h : IsTask task f) :
    ∀ c < synth_factors task, ∀ side < 2, synth_fit_family (synth_fit task c side) = f ∧
      synth_unit (synth_fit task c side) = synth_unit (synth_fit task 0 side) ∧
      synth_degrees (synth_fit task c side) = synth_task_degrees task side := h.2.2.2.2

namespace Row

section

variable (task f l k : ℕ)

/-- The value of the row at node `j`. -/
def value (j : ℕ) : ℝ :=
  ∑ c ∈ range (synth_factors task),
    synth_fit_wave (synth_fit task c 0) j l * synth_fit_wave (synth_fit task c 1) j k

/-- The exact terms of the row on a band, in units of the last bit of a total. -/
def exact (band n : ℕ) : ℝ :=
  if l < synth_task_degrees task 0 ∧ k < synth_task_degrees task 1 then
    2 ^ 51 * ∑ c ∈ range (synth_factors task),
      convolution (synth_series task c 0 l band) (synth_series task c 1 k band) n
  else 0

/-- The number of twins of terms that the row keeps on a band. -/
def length (band : ℕ) : ℕ := synth_trimmed task l k band % 256

/-- The bands of a row follow one another, and so many twins come before this one. -/
def before (band : ℕ) : ℕ := ∑ b ∈ range band, length task l k b

/-- The totals for all the terms that we keep. -/
def product (n : ℕ) : ℕ :=
  letI band := ∑ b ∈ range 3, if before task l k (b + 1) ≤ n / 2 then 1 else 0
  if n < 2 * before task l k 4 then synth_product task l k band (n - 2 * before task l k band)
  else 0

/-- By how much the moduli of the row's totals exceed a given size, in all. -/
def beyond (size : ℕ) : ℕ :=
  ∑ n ∈ range (2 * before task l k 4),
    (synth_distance (product task l k n) (synth_offset task) - size)

/-- After a division by this number, the sum of the moduli fits into a word, and each term fits into
half of one. -/
def divisor : ℕ :=
  letI half := beyond task l k 0 / 2
  (half + beyond task l k half) / 1000000000 + 1

/-- The words of the row. -/
def words (band n : ℕ) : ℕ :=
  synth_round (synth_product task l k band n) (synth_offset task) (divisor task l k)

/-- The terms for which the row's `words` stand, in units of the last bit of a total. -/
def rounded (band n : ℕ) : ℝ :=
  if n < 2 * length task l k band then divisor task l k * bits (words task l k band n) else 0

/-- The value of the `rounded` series at node `j`, in units of the last bit of a total. -/
def kept (j : ℕ) : ℝ :=
  if synth_band f j < 4 then
    synth_amplitude f j ^ 2 * cosineSum f (2 * synth_terms) (rounded task l k (synth_band f j)) j
  else 0

/-- What trimming and rounding take from the value of the row at node `j`. -/
def lost (j : ℕ) : ℝ := value task l k j - 0.8 * synth_worth task * kept task f l k j

/-- The checker's bound on the sum of the squared errors of the row's terms, on a band. -/
def square (band : ℕ) : ℝ := synth_row_square task (synth_trimmed task l k band) (divisor task l k)

/-- The word for the integral of the row against partial wave `L` of a plane wave, in units of its
`divisor`. -/
def radial (radius L : ℕ) : ℕ :=
  synth_dot_word synth_fine
    (∑ band ∈ range 4, blanks synth_fine (words task l k band) (length task l k band))
    (∑ band ∈ range 4, crosses synth_fine (words task l k band)
      (synth_moment_factor (synth_first_line radius + L) f band) (length task l k band))

end

variable {task f l k band n j radius L : ℕ}

theorem divisor_pos : 0 < divisor task l k := Nat.succ_pos _

/-- On each band, a row is a cosine series. -/
theorem value_eq (h : IsTask task f) : value task l k j =
    if synth_band f j < 4 then 0.8 * synth_worth task *
      (synth_amplitude f j ^ 2 * cosineSum f (2 * synth_terms) (exact task l k (synth_band f j)) j)
    else 0 := by
  have each {c} (hc : c ∈ range (synth_factors task)) {side} (hs : side < 2) (l) :
      letI s := synth_series task c side l (synth_band f j)
      synth_fit_wave (synth_fit task c side) j l =
        if l < synth_task_degrees task side ∧ synth_band f j < 4 then
          2 * synth_amplitude f j * synth_unit (synth_fit task 0 side) *
            cosineSum f (synth_series_size s) (term s) j
        else 0 := by
    simp only [synth_fit_wave, h.alike c (mem_range.1 hc) side hs, cosineSum, term, word,
      synth_series, mul_sum, sea_difference_eq]
    congr! 2; ring
  rw [value,
    sum_congr rfl fun c hc => by rw [each hc two_pos, each hc one_lt_two, ite_zero_mul_ite_zero]]
  by_cases hb : synth_band f j < 4 <;>
    simp only [hb, and_true, and_false, ite_true, ite_false, sum_const_zero]
  --> hb : synth_band f j < 4  ⊢ (long)
  rw [cosineSum]
  unfold exact
  split_ifs; swap; /-> h✝ : ¬(l < synth_task_degrees task 0 ∧ k < synth_task_degrees task 1)  ⊢ ∑ x ∈ range (synth_factors task), 0 = 0.8 * synth_worth task * (synth_amplitude f j ^ 2 * ∑ x ∈ range (2 * synth_terms), 0 * synth_cosine f j x) -/ simp
  --> h✝ : l < synth_task_degrees task 0 ∧ k < synth_task_degrees task 1  ⊢ (long)
  simp only [mul_assoc, sum_mul, ← mul_sum _ _ (2 ^ 51 : ℝ)]
  rw [sum_comm, sum_congr rfl fun _ _ => (cosineSum.eq_1 ..).symm.trans cosineSum_convolution]
  simp only [mul_sum, synth_worth]
  congr! 1; /-> a✝ : x✝ ∈ range (synth_factors task)  ⊢ (long) -/ ring

/-- A total errs by at most two last bits for each twin that its convolutions may have. -/
theorem abs_exact_sub_le (h : l < synth_task_degrees task 0 ∧ k < synth_task_degrees task 1) :
    |exact task l k band n - (synth_product task l k band n - synth_offset task)| ≤
      (2 * (synth_terms * synth_factors task) : ℕ) := by
  have := Totals.sum fun c (_ : c < synth_factors task) =>
    totals_convolve (synth_series task c 0 l band) (synth_series task c 1 k band) n
  --> this : Totals (∑ j ∈ range (synth_factors task), synth_terms) (∑ j ∈ range (synth_factors task), synth_convolve (synth_series task j 0 l band) (synth_series task j 1 k band) n) (∑ j ∈ range (synth_factors task), 2 ^ 31 * convolution (synth_series task j 0 l band) (synth_series task j 1 k band) ↑n) (∑ j ∈ range (synth_factors task), 0)
  rw [← synth_product, ← mul_sum, Totals, abs_le] at this
  simp only [sum_const, card_range, nsmul_eq_mul] at this
  push_cast [exact, h, and_self, synth_offset, abs_le] at this ⊢
  constructor <;> linarith

/-- A product is no longer than its two series together. -/
theorem exact_eq_zero (h : 2 * synth_full_length (synth_factors task) task l k band ≤ n) :
    exact task l k band n = 0 := by
  refine ite_eq_right_iff.2 fun _ => mul_eq_zero_of_right _ ?_
  --> x✝ : l < synth_task_degrees task 0 ∧ k < synth_task_degrees task 1
  --> ⊢ ∑ c ∈ range (synth_factors task), convolution (synth_series task c 0 l band) (synth_series task c 1 k band) ↑n = 0
  generalize synth_factors task = N at *
  --> N : ℕ;  h : 2 * synth_full_length N task l k band ≤ n
  --> ⊢ ∑ c ∈ range N, convolution (synth_series task c 0 l band) (synth_series task c 1 k band) ↑n = 0
  induction N with
  --> h : 2 * synth_full_length 0 task l k band ≤ n
  --> ⊢ ∑ c ∈ range 0, convolution (synth_series task c 0 l band) (synth_series task c 1 k band) ↑n = 0
  | zero => rfl
  | succ N ih =>
    --> ih : 2 * synth_full_length N task l k band ≤ n → ∑ c ∈ range N, convolution (synth_series task c 0 l band) (synth_series task c 1 k band) ↑n = 0
    --> h : 2 * synth_full_length (N + 1) task l k band ≤ n
    --> ⊢ ∑ c ∈ range (N + 1), convolution (synth_series task c 0 l band) (synth_series task c 1 k band) ↑n = 0
    rw [synth_full_length] at h
    --> h : (2 * if N + 1 = 0 then 0 else max (if synth_series_size (synth_series task (N + 1 - 1) 0 l band) * synth_series_size (synth_series task (N + 1 - 1) 1 k band) = 0 then 0 else (synth_series_size (synth_series task (N + 1 - 1) 0 l band) + synth_series_size (synth_series task (N + 1 - 1) 1 k band)) / 2) (synth_full_length (N + 1 - 1) task l k band)) ≤ n
    simp only [N.succ_ne_zero, ite_false, N.add_sub_cancel, mul_eq_zero] at h
    --> h : 2 * max (if synth_series_size (synth_series task N 0 l band) = 0 ∨ synth_series_size (synth_series task N 1 k band) = 0 then 0 else (synth_series_size (synth_series task N 0 l band) + synth_series_size (synth_series task N 1 k band)) / 2) (synth_full_length N task l k band) ≤ n
    rw [sum_range_succ, ih (by omega),
      not_imp_comm.1 lt_of_convolution (by split_ifs at h <;> omega), add_zero]

/-- Trimming adds up the squares of all that it drops. -/
theorem trim_spec (count spent : ℕ) :
    letI r := synth_trim count spent task l k band
    r % 256 ≤ min count (synth_task_cap task band) ∧
    r / 256 = spent + ∑ n ∈ Ico (2 * (r % 256)) (2 * count),
      (synth_product_size task l k band n / synth_grain task + 2) ^ 2 := by
  have : synth_task_cap task band ≤ min synth_terms 255 := min_le_right ..
  induction count generalizing spent with
  --> ⊢ synth_trim 0 spent task l k band % 256 ≤ min 0 (synth_task_cap task band) ∧ synth_trim 0 spent task l k band / 256 = spent + ∑ n ∈ Ico (2 * (synth_trim 0 spent task l k band % 256)) (2 * 0), …
  | zero => rw [synth_trim]; simp
  | succ count ih =>
    --> ih : ∀ (spent : ℕ), synth_trim count spent task l k band % 256 ≤ min count (synth_task_cap task band) ∧ synth_trim count spent task l k band / 256 = spent + ∑ n ∈ Ico (2 * (synth_trim count spent task l k band % 256)) (2 * count), (synth_product_size task l k band n / synth_grain task + 2) ^ 2
    --> ⊢ synth_trim (count + 1) spent task l k band % 256 ≤ min (count + 1) (synth_task_cap task band) ∧ synth_trim (count + 1) spent task l k band / 256 = spent + ∑ n ∈ Ico (2 * (synth_trim (count + 1) spent task l k band % 256)) (2 * (count + 1)), …
    rw [synth_trim]
    simp only [count.succ_ne_zero, ite_false, false_or, count.add_sub_cancel]
    split_ifs with stop
    --> stop : (65536 < synth_product_size task l k band (2 * (count + 1) - 2) / synth_grain task + 2 + (synth_product_size task l k band (2 * (count + 1) - 1) / synth_grain task + 2) ∨ 1024 * (min l k + 2) ^ 2 < spent + (synth_product_size task l k band (2 * (count + 1) - 2) / synth_grain task + 2) ^ 2 + (synth_product_size task l k band (2 * (count + 1) - 1) / synth_grain task + 2) ^ 2) ∧ count + 1 ≤ synth_task_cap task band
    --> ⊢ (count + 1 + 256 * spent) % 256 ≤ … ∧ (count + 1 + 256 * spent) / 256 = spent + ∑ x ∈ Ico (2 * ((count + 1 + 256 * spent) % 256)) (2 * (count + 1)), (synth_product_size task l k band x / synth_grain task + 2) ^ 2
    · rw [Ico_eq_empty (by omega), sum_empty]; /-> ⊢ … ∧ (count + 1 + 256 * spent) / 256 = spent + 0 -/ omega
    --> stop : ¬((65536 < synth_product_size task l k band (2 * (count + 1) - 2) / synth_grain task + 2 + (synth_product_size task l k band (2 * (count + 1) - 1) / synth_grain task + 2) ∨ 1024 * (min l k + 2) ^ 2 < spent + (synth_product_size task l k band (2 * (count + 1) - 2) / synth_grain task + 2) ^ 2 + (synth_product_size task l k band (2 * (count + 1) - 1) / synth_grain task + 2) ^ 2) ∧ count + 1 ≤ synth_task_cap task band)
    --> ⊢ (long)
    refine ⟨(ih _).1.trans (by omega), ?_⟩
    have le (spent) := Nat.mul_le_mul_left 2 ((ih spent).1.trans (min_le_left _ _))
    --> le : ∀ (spent : ℕ), 2 * (synth_trim count spent task l k band % 256) ≤ 2 * count  ⊢ (long)
    rw [(ih _).2, mul_add_one 2 count, sum_Ico_succ_top (Nat.le_succ_of_le (le _)),
      sum_Ico_succ_top (le _)]
    simp; ring

theorem length_le_cap : length task l k band ≤ synth_task_cap task band := by
  rw [length, synth_trimmed]
  --> ⊢ (if l < synth_task_degrees task 0 ∧ k < synth_task_degrees task 1 then synth_trim (synth_full_length (synth_factors task) task l k band) 0 task l k band else 0) % 256 ≤ synth_task_cap task band
  split_ifs
  --> h✝ : l < synth_task_degrees task 0 ∧ k < synth_task_degrees task 1
  --> ⊢ … % 256 ≤ synth_task_cap task band
  exacts [(trim_spec _ _).1.trans (min_le_right _ _), by simp]

theorem length_le : length task l k band ≤ synth_terms ∧ length task l k band ≤ 255 :=
  le_min_iff.1 (length_le_cap.trans (min_le_right ..))

theorem product_eq (hb : band < 4) (hn : n < 2 * length task l k band) :
    product task l k (2 * before task l k band + n) = synth_product task l k band n := by
  have : before task l k band + _ ≤ before task l k 4 := sum_add_le_sum hb
  --> this : before task l k band + length task l k band ≤ before task l k 4
  rw [product, ite_eq_left (by omega), Nat.mul_add_div two_pos,
    count_ended (before.eq_1 task l k) (by omega) (by omega), Nat.add_sub_cancel_left]

theorem beyond_eq (size : ℕ) :
    beyond task l k size = ∑ band ∈ range 4, ∑ n ∈ range (2 * length task l k band),
      (synth_product_size task l k band n - size) := by
  rw [beyond, before, mul_sum, sum_range_sum]
  --> ⊢ ∑ b ∈ range 4, ∑ i ∈ range (2 * length task l k b), (synth_distance (product task l k (∑ e ∈ range b, 2 * length task l k e + i)) (synth_offset task) - size) = …
  refine sum_congr rfl fun band hb => sum_congr rfl fun n hn => ?_
  --> band : ℕ;  hb : band ∈ range 4;  n : ℕ;  hn : n ∈ range (2 * length task l k band)
  --> ⊢ synth_distance (product task l k (∑ e ∈ range band, 2 * length task l k e + n)) (synth_offset task) - size = synth_product_size task l k band n - size
  rw [← mul_sum, ← before, product_eq (mem_range.1 hb) (mem_range.1 hn), synth_product_size]

/-- After the division, the sum of the moduli of a row's terms fits into a word. -/
theorem sum_size_le : ∑ band ∈ range 4, ∑ n ∈ range (2 * length task l k band),
    |(synth_product task l k band n - synth_offset task : ℝ) / divisor task l k| ≤ 2000000000 := by
  simp only [abs_div, ← sum_div, ← cast_distance, Nat.abs_cast]
  --> ⊢ (∑ i ∈ range 4, ∑ i_1 ∈ range (2 * length task l k i), ↑(synth_distance (synth_product task l k i i_1) (synth_offset task))) / ↑(divisor task l k) ≤ 2000000000
  rw [div_le_iff₀ (mod_cast divisor_pos)]
  --> ⊢ ∑ i ∈ range 4, … ≤ 2000000000 * ↑(divisor task l k)
  norm_cast
  --> ⊢ ∑ x ∈ range 4, ∑ x_1 ∈ range (2 * length task l k x), synth_distance (synth_product task l k x x_1) (synth_offset task) ≤ 2000000000 * divisor task l k
  exact (beyond_eq 0).ge.trans (by rw [divisor]; /-> ⊢ beyond task l k 0 ≤ 2000000000 * ((beyond task l k 0 / 2 + beyond task l k (beyond task l k 0 / 2)) / 1000000000 + 1) -/ omega)

/-- After the division each term fits into half a word, as Winograd's trick needs. For no term
exceeds a size by more than all of them together. -/
theorem size_le (hb : band < 4) (hn : n < 2 * length task l k band) :
    |(synth_product task l k band n - synth_offset task : ℝ) / divisor task l k| ≤ 1000000000 := by
  have := (beyond_eq (task := task) (l := l) (k := k) (beyond task l k 0 / 2)).ge
  --> this : ∑ band ∈ range 4, ∑ n ∈ range (2 * length task l k band), (synth_product_size task l k band n - beyond task l k 0 / 2) ≤ beyond task l k (beyond task l k 0 / 2)
  grw [← single_le_sum (by simp) (mem_range.2 hb),
    ← single_le_sum (by simp) (mem_range.2 hn)] at this
  --> this : synth_product_size task l k band n - beyond task l k 0 / 2 ≤ beyond task l k (beyond task l k 0 / 2)
  rw [abs_div, ← cast_distance, Nat.abs_cast, div_le_iff₀ (mod_cast divisor_pos)]
  --> ⊢ ↑(synth_distance (synth_product task l k band n) (synth_offset task)) ≤ 1000000000 * ↑(divisor task l k)
  norm_cast
  --> ⊢ synth_distance (synth_product task l k band n) (synth_offset task) ≤ 1000000000 * divisor task l k
  rw [divisor, ← synth_product_size]; /-> ⊢ synth_product_size task l k band n ≤ 1000000000 * ((beyond task l k 0 / 2 + beyond task l k (beyond task l k 0 / 2)) / 1000000000 + 1) -/ omega

theorem isWord_words (hb : band < 4) (hn : n < 2 * length task l k band) :
    IsWord (words task l k band n)
      ((synth_product task l k band n - synth_offset task) / divisor task l k) (1 / 2) :=
  isWord_round divisor_pos ((size_le hb hn).trans (by norm_num))

/-- Each term of a row is either rounded or dropped, and the checker counts both errors. -/
theorem sum_sq_le (h : IsTask task f) (hb : band < 4) (s : Finset ℕ) :
    ∑ n ∈ s, (exact task l k band n - rounded task l k band n) ^ 2 ≤ square task l k band := by
  by_cases on : l < synth_task_degrees task 0 ∧ k < synth_task_degrees task 1
  swap
  --> on : ¬(l < synth_task_degrees task 0 ∧ k < synth_task_degrees task 1)
  · simp [exact, rounded, square, length, synth_trimmed, on, synth_row_square]
  --> on : l < synth_task_degrees task 0 ∧ k < synth_task_degrees task 1
  have trim := trim_spec (task := task) (l := l) (k := k) (band := band)
    (synth_full_length (synth_factors task) task l k band) 0
  rw [← show synth_trimmed task l k band = synth_trim .. from ite_eq_left on, ← length,
    zero_add] at trim
  --> trim : length task l k band ≤ min (synth_full_length (synth_factors task) task l k band) (synth_task_cap task band) ∧ synth_trimmed task l k band / 256 = ∑ n ∈ Ico (2 * length task l k band) (2 * synth_full_length (synth_factors task) task l k band), (synth_product_size task l k band n / synth_grain task + 2) ^ 2
  have near (n) := abs_le.1 (abs_exact_sub_le (band := band) (n := n) on)
  --> near : ∀ (n : ℕ), -↑(2 * (synth_terms * synth_factors task)) ≤ exact task l k band n - (↑(synth_product task l k band n) - ↑(synth_offset task)) ∧ exact task l k band n - (↑(synth_product task l k band n) - ↑(synth_offset task)) ≤ ↑(2 * (synth_terms * synth_factors task))
  refine (sum_le_hasSum s (fun _ _ => sq_nonneg _) (hasSum_sum_of_ne_finset_zero
    (L := .unconditional ℕ) (s := range (2 * synth_full_length (synth_factors task) task l k band))
    fun n hn => ?_)).trans ?_
  --> n : ℕ;  hn : n ∉ range (2 * synth_full_length (synth_factors task) task l k band)
  --> ⊢ (exact task l k band n - rounded task l k band n) ^ 2 = 0
  · rw [mem_range, not_lt] at hn
    --> hn : 2 * synth_full_length (synth_factors task) task l k band ≤ n
    rw [exact_eq_zero hn, rounded, ite_eq_right (by omega)]
    --> ⊢ (0 - 0) ^ 2 = 0
    simp
  -- First come the terms that we drop, and then those that we keep.
  --> ⊢ ∑ b ∈ range (2 * synth_full_length (synth_factors task) task l k band), (exact task l k band b - rounded task l k band b) ^ 2 ≤ square task l k band
  rw [← sum_range_add_sum_Ico _ (show 2 * length task l k band ≤ _ by omega), add_comm, square,
    synth_row_square, trim.2, ← length, Nat.cast_sum, mul_sum]
  refine add_le_add (sum_le_sum fun n hn => ?_)
    ((sum_le_card_nsmul _ _ _ fun n hn => ?_).trans_eq (by rw [card_range, nsmul_eq_mul]))
  --> n : ℕ
  --> hn : n ∈ Ico (2 * length task l k band) (2 * synth_full_length (synth_factors task) task l k band)
  --> ⊢ (exact task l k band n - rounded task l k band n) ^ 2 ≤ ↑(synth_grain task) ^ 2 * ↑((synth_product_size task l k band n / synth_grain task + 2) ^ 2)
  · have size := (div_bounds (synth_product_size task l k band n) (Nat.zero_lt_of_lt h.lt_grain)).2
    --> size : ↑(synth_product_size task l k band n) < ↑(synth_grain task) * (↑(synth_product_size task l k band n / synth_grain task) + 1)
    have grain := (Nat.cast_lt (α := ℝ)).2 h.lt_grain
    --> grain : ↑(2 * (synth_terms * synth_factors task)) < ↑(synth_grain task)
    nth_rw 1 [synth_product_size, cast_distance, abs_lt] at size
    --> size : -(↑(synth_grain task) * …) < ↑(synth_product task l k band n) - ↑(synth_offset task) ∧ ↑(synth_product task l k band n) - ↑(synth_offset task) < ↑(synth_grain task) * (↑(synth_product_size task l k band n / synth_grain task) + 1)
    rw [rounded, ite_eq_right (mem_Ico.1 hn).1.not_gt, Nat.cast_pow, ← mul_pow, Nat.cast_add,
      Nat.cast_two]
    --> ⊢ (exact task l k band n - 0) ^ 2 ≤ (↑(synth_grain task) * (↑(synth_product_size task l k band n / synth_grain task) + 2)) ^ 2
    apply sq_le_sq' <;> linarith [near n]
  --> n : ℕ;  hn : n ∈ range (2 * length task l k band)
  --> ⊢ (exact task l k band n - rounded task l k band n) ^ 2 ≤ (↑(divisor task l k) / 2 + ↑(2 * (synth_terms * synth_factors task))) ^ 2
  · have round := abs_mul_le (Nat.abs_cast (divisor task l k)).le
      (isWord_words hb (mem_range.1 hn)).near
    --> round : |↑(divisor task l k) * (bits (words task l k band n) - (↑(synth_product task l k band n) - ↑(synth_offset task)) / ↑(divisor task l k))| ≤ ↑(divisor task l k) * (1 / 2)
    rw [mul_sub, mul_div_cancel₀ _ (mod_cast divisor_pos.ne'), abs_le] at round
    --> round : -(↑(divisor task l k) * (1 / 2)) ≤ ↑(divisor task l k) * bits (words task l k band n) - … ∧ ↑(divisor task l k) * bits (words task l k band n) - (↑(synth_product task l k band n) - ↑(synth_offset task)) ≤ ↑(divisor task l k) * (1 / 2)
    rw [rounded, ite_eq_left (mem_range.1 hn)]
    --> ⊢ (exact task l k band n - ↑(divisor task l k) * bits (words task l k band n)) ^ 2 ≤ …
    apply sq_le_sq' <;> linarith [near n]

variable (H : BandChecks) (h : IsTask task f)
include H h

/-- **What trimming and rounding change** in several rows, summed over the nodes. -/
theorem sum_sqrt_le (s : Finset ℕ) :
    ∑ j ∈ range (synth_nodes f), √(∑ l ∈ s, lost task f l k j ^ 2) ≤
      0.8 * synth_worth task * ∑ band ∈ range 4, √(∑ l ∈ s, square task l k band) := by
  have pos := h.worth_pos
  --> pos : 0 < synth_worth task
  grw [← sum_le_sum fun band hb => (H.overBand_sqrt_le h.family_lt (mem_range.1 hb) s _).trans
      (sqrt_le_sqrt (sum_le_sum fun l _ => sum_sq_le h (l := l) (k := k) (mem_range.1 hb) _)),
    ← H.sum_nodes h.family_lt, mul_sum]
  --> ⊢ … ≤ ∑ i ∈ range (synth_nodes f), 0.8 * synth_worth task * if synth_band f i < 4 then synth_amplitude f i ^ 2 * √(∑ l ∈ s, cosineSum f (2 * synth_terms) (fun n => exact task l k (synth_band f i) n - rounded task l k (synth_band f i) n) i ^ 2) else 0
  refine sum_le_sum fun j _ => le_of_eq ?_
  --> j : ℕ;  x✝ : j ∈ range (synth_nodes f)
  --> ⊢ √(∑ l ∈ s, lost task f l k j ^ 2) = 0.8 * synth_worth task * if synth_band f j < 4 then synth_amplitude f j ^ 2 * √(∑ l ∈ s, cosineSum f (2 * synth_terms) (fun n => exact task l k (synth_band f j) n - rounded task l k (synth_band f j) n) j ^ 2) else 0
  simp only [lost, value_eq h, kept]
  --> ⊢ √(∑ x ∈ s, ((if synth_band f j < 4 then 0.8 * synth_worth task * (synth_amplitude f j ^ 2 * cosineSum f (2 * synth_terms) (exact task x k (synth_band f j)) j) else 0) - 0.8 * synth_worth task * if synth_band f j < 4 then synth_amplitude f j ^ 2 * cosineSum f (2 * synth_terms) (rounded task x k (synth_band f j)) j else 0) ^ 2) = …
  split_ifs; swap; /-> h✝ : ¬synth_band f j < 4  ⊢ √(∑ x ∈ s, (0 - 0.8 * synth_worth task * 0) ^ 2) = 0.8 * synth_worth task * 0 -/ simp
  --> h✝ : synth_band f j < 4
  --> ⊢ √(∑ x ∈ s, (… - 0.8 * synth_worth task * (synth_amplitude f j ^ 2 * …)) ^ 2) = 0.8 * synth_worth task * (synth_amplitude f j ^ 2 * …)
  simp only [← mul_sub, cosineSum, sub_mul, sum_sub_distrib, ← mul_assoc, mul_pow _ (_ - _ : ℝ),
    ← mul_sum]
  rw [sqrt_mul (sq_nonneg _), sqrt_sq (by positivity)]

/-- **The radial integral of a row** errs by at most 3.4 units, most of them from the moments. -/
theorem isWord_radial (line : HasLine radius L) :
    ∃ a, |a| ≤ 2.01e9 ∧ IsWord (radial task f l k radius L) a 3.4 ∧
      a * divisor task l k = ∑ j ∈ range (synth_nodes f),
        kept task f l k j * wave L (synth_number f j * grid_radius radius) := by
  have count : ∑ band ∈ range 4, length task l k band ≤ 1024 :=
    (sum_le_sum fun _ _ => length_le.2).trans (by simp)
  -- The moduli of the words add up to less than a word, and no moment exceeds 1. So nothing
  -- overflows.
  have mass : ∑ band ∈ range 4, ∑ n ∈ range (2 * length task l k band),
      |bits (words task l k band n)| ≤ 2.01e9 := by
    refine (sum_le_sum fun band hb =>
      sum_le_sum fun n hn => (isWord_words (mem_range.1 hb) (mem_range.1 hn)).abs_le).trans ?_
    --> ⊢ ∑ i ∈ range 4, ∑ i_1 ∈ range (2 * length task l k i), (|(↑(synth_product task l k i i_1) - ↑(synth_offset task)) / ↑(divisor task l k)| + 1 / 2) ≤ 201e7
    simp only [sum_add_distrib, sum_const, card_range, nsmul_eq_mul, ← sum_mul, ← Nat.cast_sum,
      ← mul_sum]
    --> ⊢ ∑ x ∈ range 4, ∑ x_1 ∈ range (2 * length task l k x), |(↑(synth_product task l k x x_1) - ↑(synth_offset task)) / ↑(divisor task l k)| + ↑(2 * ∑ i ∈ range 4, length task l k i) * (1 / 2) ≤ 201e7
    grw [sum_size_le, count]; /-> ⊢ 2000000000 + ↑(2 * 1024) * (1 / 2) ≤ 201e7 -/ norm_num
  have size := ((abs_sum_le_sum_abs _ _).trans (sum_le_sum fun band hb => abs_sum_mul_le fun n _ =>
    H.abs_moment_le (radius := radius) (L := L) (n := n) h.family_lt (mem_range.1 hb))).trans mass
  --> size : |∑ i ∈ range 4, ∑ n ∈ range (2 * length task l k i), bits (words task l k i n) * moment radius f L i n| ≤ 201e7
  have dots := (abs_sum_le_sum_abs _ (range 4)).trans <| sum_le_sum fun band hb =>
    winograd (k := length task l k band) (v := words task l k band) (fun n hn => by
        --> band : ℕ;  hb : band ∈ range 4;  n : ℕ;  hn : n < 2 * length task l k band
        --> ⊢ |bits (words task l k band n)| + ↑synth_fine < 2 ^ 31
        grw [(isWord_words (mem_range.1 hb) hn).abs_le, size_le (mem_range.1 hb) hn]
        --> ⊢ 1000000000 + 1 / 2 + ↑synth_fine < 2 ^ 31
        norm_num [synth_fine])
      fun n _ => H.isFactor_moment (n := n) h.family_lt (mem_range.1 hb) line
  simp only [sum_sub_distrib, sum_add_distrib, ← mul_sum, ← Nat.cast_sum] at dots
  refine ⟨_, size,
    isWord_dot (by decide) (by grw [dots, mass, count]; norm_num [synth_fine]) (by linarith), ?_⟩
  -- It remains to exchange the sums over the terms and over the nodes.
  --> ⊢ (∑ i ∈ range 4, ∑ n ∈ range (2 * length task l k i), bits (words task l k i n) * moment radius f L i n) * ↑(divisor task l k) = …
  simp only [kept, ite_mul, zero_mul, mul_assoc]
  --> ⊢ … = ∑ j ∈ range (synth_nodes f), if synth_band f j < 4 then synth_amplitude f j ^ 2 * (cosineSum f (2 * synth_terms) (rounded task l k (synth_band f j)) j * …) else 0
  rw [H.sum_nodes h.family_lt fun band j =>
    cosineSum f (2 * synth_terms) (rounded task l k band) j *
      wave L (synth_number f j * grid_radius radius), sum_mul]
  --> ⊢ ∑ i ∈ range 4, (∑ n ∈ range (2 * length task l k i), …) * ↑(divisor task l k) = ∑ band ∈ range 4, overBand f band fun j => cosineSum f (2 * synth_terms) (rounded task l k band) j * …
  refine sum_congr rfl fun band _ => ?_
  --> band : ℕ;  x✝ : band ∈ range 4
  --> ⊢ (∑ n ∈ range (2 * length task l k band), bits (words task l k band n) * moment radius f L band n) * ↑(divisor task l k) = …
  simp only [cosineSum_of_le (p := rounded task l k band) (fun _ le => ite_eq_right (not_lt.2 le))
    (Nat.mul_le_mul_left 2 length_le.1)]
  --> ⊢ … = overBand f band fun j => cosineSum f (2 * length task l k band) (rounded task l k band) j * …
  simp only [moment, overBand, cosineSum, mul_sum, sum_mul]
  refine sum_comm.trans (sum_congr rfl fun i _ => sum_congr rfl fun n hn => ?_)
  --> i : ℕ;  x✝ : i ∈ range (synth_band_size f band);  n : ℕ;  hn : n ∈ range (2 * length task l k band)
  --> ⊢ (long)
  rw [rounded, ite_eq_left (mem_range.1 hn)]
  ring

end Jellium.Sharp.Synth.Row

end

end Jellium.Upper.Sharp.Synthesis.Row

section Jellium.Upper.Sharp.Synthesis.Spectrum

/-!
# From partial waves to the rings

At a given distance, an overlap is a sum over two degrees and an order. We do one sum for each of
the three angles, so that only the last is needed at every node. The harmonics of one degree form a
unit vector, so neither the words nor their errors grow much on the way.

The *indices* `u` and `v` belong to the two polar angles, or *tilts*, whose cosines are the
*heights* `x` and `y`. Between the middles of the dipoles an index is a degree, and at their ends
each degree has two. A term is imaginary if `u + v` is odd, and it changes its sign with the second
dipole if `v` is odd. This file has the sums over `u` and `v`, and `Azimuth.lean` that over the
order `m`.

## Main statements

* `Spectrum.Fits.norm_cosines_sub_le`: the error of these two sums.
* `Spectrum.Fits.moduli_le`: the third one won't overflow.
-/

open Real Finset Numerics Jellium.Sharp.Sea

noncomputable section

namespace Jellium.Sharp.Synth

/-- The factor of a term with the indices `u` and `v`, if the second dipole has the sign
`(-1) ^ s`. -/
def indexPhase (s u v : ℕ) : ℂ := .I ^ ((u + v) % 2) * (-1) ^ (s * v)

@[simp] theorem norm_indexPhase_mul (s u v : ℕ) (a : ℝ) : ‖indexPhase s u v * a‖ = |a| := by
  simp [indexPhase]

/-- The coefficients of an overlap at one distance. There is a word for each `u < 4 * fours`,
`v < steps` and `m < orders`. The flag `ends` is 1 in a grid about two ends. -/
structure Spectrum where
  (ends fours steps orders : ℕ)
  words : ℕ → ℕ → ℕ → ℕ

namespace Spectrum

variable (S : Spectrum) (x y φ : ℝ)

/-- The harmonic that belongs to an index. -/
abbrev harmonic (m u : ℕ) : ℝ := synth_harmonic m (synth_degree S.ends u) x

/-- One term, if the two axes have the heights `x` and `y`, and the azimuth `φ`. -/
def term (u v m : ℕ) : ℝ :=
  bits (S.words u v m) * angular m (synth_degree S.ends u) (synth_degree S.ends v) x y φ

/-- The sum of all terms, if the second dipole has the sign `(-1) ^ s`. -/
def value (s : ℕ) : ℂ :=
  ∑ m ∈ range S.orders, ∑ v ∈ range S.steps, ∑ u ∈ range (4 * S.fours),
    indexPhase s u v * S.term x y φ u v m

/-- In each order, the word for the indices `u` and `v` is at most `μ u v`. The sum of these bounds
still fits into a word. -/
structure Fits (μ : ℕ → ℕ → ℝ) : Prop where
  sizes : S.fours ≤ 64 ∧ S.steps ≤ 256 ∧ S.orders ≤ S.steps
  nonneg (u v : ℕ) : 0 ≤ μ u v
  words : ∀ u < 4 * S.fours, ∀ v < S.steps, ∀ m, IsWord (S.words u v m) 0 (μ u v)
  zero {u v m : ℕ} : v < m → S.words u v m = synth_nil
  total : ∑ v ∈ range S.steps, ∑ u ∈ range (4 * S.fours), μ u v ≤ 2.01e9

/-- The sum over the index `u` of the first tilt. -/
def firstSum (m v : ℕ) : ℂ :=
  ∑ u ∈ range (4 * S.fours), indexPhase 0 u v * (bits (S.words u v m) * S.harmonic x m u : ℝ)

/-- The checker's twin for `firstSum`. Each parity of `u` gives one lane. -/
def tilted (m v : ℕ) : ℕ :=
  letI lane (a) := lineSum (fun n => S.words (2 * n + a) v m) (fun n => S.harmonic x m (2 * n + a))
    (m / 4) S.fours
  synth_twin (lane (v % 2)) (lane ((v + 1) % 2))

/-- The sum over the indices `v` of parity `b`. -/
def secondSum (b m : ℕ) : ℂ := ∑ v ∈ alternate S.steps b, S.harmonic y m v • S.firstSum x m v

/-- The checker's twin for `secondSum`. -/
def bowed (b m : ℕ) : ℕ := listSum (S.tilted x m) (S.harmonic y m) m b S.steps

theorem harmonic_eq_zero (m : ℕ) : ∀ u < m, S.harmonic x m u = 0 :=
  fun _ h => synth_harmonic_eq_zero ((synth_degree_le ..).trans_lt h)

/-- The parity of `v` sorts the terms by their sign. -/
theorem value_eq (s : ℕ) : S.value x y φ s = cosines S.orders (S.secondSum x y) φ s := by
  simp only [value, cosines, secondSum, firstSum, smul_sum, sum_alternate]
  --> ⊢ ∑ m ∈ range S.orders, ∑ v ∈ range S.steps, ∑ u ∈ range (4 * S.fours), indexPhase s u v * ↑(S.term x y φ u v m) = ∑ x_1 ∈ range S.orders, ∑ i ∈ range S.steps, ∑ x_2 ∈ range (4 * S.fours), ((-1) ^ (s * (i % 2)) * cos (↑x_1 * φ)) • S.harmonic y x_1 i • (indexPhase 0 x_2 i * ↑(bits (S.words x_2 i x_1) * S.harmonic x x_1 x_2))
  congr! 3 with m _ v _ u
  --> m : ℕ;  a✝² : m ∈ range S.orders;  v : ℕ;  a✝¹ : v ∈ range S.steps;  u : ℕ
  --> a✝ : u ∈ range (4 * S.fours)
  --> ⊢ … = ((-1) ^ (s * (v % 2)) * cos (↑m * φ)) • S.harmonic y m v • (indexPhase 0 u v * ↑(bits (S.words u v m) * S.harmonic x m u))
  rw [pow_mul', ← neg_one_pow_eq_pow_mod_two]
  --> ⊢ … = (((-1) ^ v) ^ s * cos (↑m * φ)) • …
  simp [indexPhase, term, angular]; /-> ⊢ Complex.I ^ ((u + v) % 2) * (-1) ^ (s * v) * (↑(bits (S.words u v m)) * (↑(synth_harmonic m (synth_degree S.ends u) x) * ↑(synth_harmonic m (synth_degree S.ends v) y) * Complex.cos (↑m * ↑φ))) = ((-1) ^ v) ^ s * Complex.cos (↑m * ↑φ) * (↑(S.harmonic y m v) * (Complex.I ^ ((u + v) % 2) * (↑(bits (S.words u v m)) * ↑(S.harmonic x m u)))) -/ ring

/-- The moduli of `N` harmonics add up to at most `√N`, which lies below its tangent at 16. -/
theorem sum_abs_harmonic_le {x : ℝ} (hx : x ∈ Set.Icc (-1) 1) (N u : ℕ) :
    ∑ m ∈ range N, |S.harmonic x m u| ≤ 2 + N / 8 := by
  have tangent (a : ℝ) : |a| ≤ 2 * a ^ 2 + 8⁻¹ := by linarith [sq_abs a, sq_nonneg (|a| - 1 / 4)]
  grw [sum_le_sum fun _ _ => tangent _, sum_add_distrib, ← mul_sum, sum_harmonic_sq_le hx]
  --> ⊢ 2 * 1 + ∑ x ∈ range N, 8⁻¹ ≤ 2 + ↑N / 8
  simp [div_eq_mul_inv]

namespace Fits

variable {S x y φ} {μ : ℕ → ℕ → ℝ} {m v : ℕ} (h : S.Fits μ)
include h

theorem abs_bits_le {u : ℕ} (hu : u < 4 * S.fours) (hv : v < S.steps) :
    |bits (S.words u v m)| ≤ μ u v := by simpa using (h.words u hu v hv m).near

theorem norm_firstSum_le (hv : v < S.steps) :
    ‖S.firstSum x m v‖ ≤ ∑ u ∈ range (4 * S.fours), μ u v * |S.harmonic x m u| :=
  norm_sum_le_of_le _ fun _ hu =>
    (norm_indexPhase_mul ..).trans_le (abs_mul_le (h.abs_bits_le (mem_range.1 hu) hv) le_rfl)

theorem sum_mul_le {F : ℕ → ℕ → ℝ} {a : ℝ} (le : ∀ u v, F u v ≤ a) (ha : 0 ≤ a := by positivity) :
    ∑ v ∈ range S.steps, ∑ u ∈ range (4 * S.fours), μ u v * F u v ≤ 2.01e9 * a := by
  grw [← h.total]
  --> ⊢ … ≤ (∑ v ∈ range S.steps, ∑ u ∈ range (4 * S.fours), μ u v) * a
  simp only [sum_mul]
  --> ⊢ … ≤ ∑ x ∈ range S.steps, ∑ i ∈ range (4 * S.fours), μ i x * a
  gcongr; /-> v : ℕ;  a✝¹ : v ∈ range S.steps;  u : ℕ;  a✝ : u ∈ range (4 * S.fours)  ⊢ 0 ≤ μ u v -/ exacts [h.nonneg _ _, le _ _]

variable (hx : x ∈ Set.Icc (-1) 1)
include hx

/-- The error of the first sum comes from one rounding, and from its factors. -/
theorem isTwin_tilted (hv : v < S.steps) :
    IsTwin (S.tilted x m v) (S.firstSum x m v)
      (0.72 + 3.8e-9 * ∑ u ∈ range (4 * S.fours), μ u v) := by
  have pos (a) : 0 ≤ ∑ n ∈ range (2 * S.fours), μ (2 * n + a) v := sum_nonneg fun _ _ => h.nonneg ..
  have total :=
    (single_le_sum (fun v _ => sum_nonneg fun u _ => h.nonneg u v) (mem_range.2 hv)).trans h.total
  --> total : ∑ i ∈ range (4 * S.fours), μ i v ≤ 201e7
  rw [sum_range_strand] at total ⊢
  --> total : ∑ a ∈ range 2, ∑ x ∈ range (2 * S.fours), μ (2 * x + a) v ≤ 201e7
  --> ⊢ IsTwin (S.tilted x m v) (S.firstSum x m v) (0.72 + 38e-10 * ∑ a ∈ range 2, ∑ x ∈ range (2 * S.fours), μ (2 * x + a) v)
  have lane (a) := isWord_lineSum (skip := m / 4) h.sizes.1
    (sum_le_sum fun n _ => h.abs_bits_le (u := 2 * n + a % 2) (m := m) (by grind) hv)
    ((single_le_sum (fun a _ => pos a) (mem_range.2 (a.mod_lt two_pos))).trans total)
    (fun _ => abs_synth_harmonic_le hx) fun n _ => S.harmonic_eq_zero x m (2 * n + a % 2) (by omega)
  --> lane : ∀ (a : ℕ), IsWord (lineSum (fun n => S.words (2 * n + a % 2) v m) (fun x_1 => synth_harmonic m (synth_degree S.ends (2 * x_1 + a % 2)) x) (m / 4) S.fours) (∑ n ∈ range (2 * S.fours), bits (S.words (2 * n + a % 2) v m) * synth_harmonic m (synth_degree S.ends (2 * n + a % 2)) x) (0.502 + 38e-10 * ∑ i ∈ range (2 * S.fours), μ (2 * i + a % 2) v)
  refine ((lane v).twin (lane (v + 1)) (mul_nonneg (by norm_num) (pos _))
    (mul_nonneg (by norm_num) (pos _))).mono ?_
  rw [firstSum, sum_range_strand, Complex.mk_eq_add_mul_I]
  rcases v.mod_two_eq_zero_or_one with e | e <;>
    simp [sum_range_succ, indexPhase, Nat.add_mod, e, ← mul_sum] <;> ring_nf <;> simp

variable (hy : y ∈ Set.Icc (-1) 1)
include hy

/-- The second sum passes on the errors of the first, and adds those of its own factors. -/
theorem sum_norm_bowed_sub_le :
    ∑ b ∈ range 2, ‖twinBits (S.bowed x y b m) - S.secondSum x y b m‖ ≤
      1.45 + 3.8e-9 * ∑ v ∈ range S.steps, ∑ u ∈ range (4 * S.fours), μ u v * |S.harmonic x m u| +
        ∑ v ∈ range S.steps,
          |S.harmonic y m v| * (0.72 + 3.8e-9 * ∑ u ∈ range (4 * S.fours), μ u v) := by
  -- The twins of the first sum are so small that the second doesn't overflow.
  have mass : ∑ v ∈ range S.steps, ‖twinBits (S.tilted x m v)‖ ≤
      ∑ v ∈ range S.steps, ∑ u ∈ range (4 * S.fours), μ u v * |S.harmonic x m u| + 192 := by
    grw [sum_le_sum fun v hv => (h.isTwin_tilted hx (mem_range.1 hv)).norm_le, sum_add_distrib]
    --> ⊢ ∑ x_1 ∈ range S.steps, ‖S.firstSum x m x_1‖ + ∑ x ∈ range S.steps, (0.72 + 38e-10 * ∑ u ∈ range (4 * S.fours), μ u x) ≤ …
    refine add_le_add (sum_le_sum fun v hv => h.norm_firstSum_le (mem_range.1 hv)) ?_
    --> ⊢ ∑ x ∈ range S.steps, (0.72 + 38e-10 * ∑ u ∈ range (4 * S.fours), μ u x) ≤ 192
    grw [sum_add_distrib, ← mul_sum, h.total, sum_const, card_range, nsmul_eq_mul, h.sizes.2.1]
    --> ⊢ ↑256 * 0.72 + 38e-10 * 201e7 ≤ 192
    norm_num
  have own (b) := isTwin_listSum (w := S.tilted x m) (N := S.steps) (a := b) (by
      --> b : ℕ  ⊢ ∑ i ∈ alternate S.steps b, ‖twinBits (S.tilted x m i)‖ ≤ 202e7
      grw [alternate, sum_le_sum_of_subset_of_nonneg (filter_subset _ _) fun _ _ _ => norm_nonneg _,
        mass, h.sum_mul_le fun _ _ => abs_synth_harmonic_le hx]
      --> ⊢ 201e7 * 1 + 192 ≤ 202e7
      norm_num)
    (fun _ => abs_synth_harmonic_le hy) (S.harmonic_eq_zero y m)
  --> own : ∀ (b : ℕ), IsTwin (listSum (S.tilted x m) (fun x => synth_harmonic m (synth_degree S.ends x) y) m b S.steps) (∑ i ∈ alternate S.steps b, synth_harmonic m (synth_degree S.ends i) y • twinBits (S.tilted x m i)) (0.72 + 38e-10 * ∑ i ∈ alternate S.steps b, ‖twinBits (S.tilted x m i)‖)
  have passed (b) := norm_sum_le_of_le (alternate S.steps b) fun v hv =>
    (norm_smul_le (S.harmonic y m v) _).trans <| mul_le_mul_of_nonneg_left
      (h.isTwin_tilted (m := m) hx (mem_range.1 (mem_filter.1 hv).1)).near (norm_nonneg _)
  --> passed : ∀ (b : ℕ), ‖∑ b ∈ alternate S.steps b, S.harmonic y m b • (twinBits (S.tilted x m b) - S.firstSum x m b)‖ ≤ ∑ b ∈ alternate S.steps b, ‖S.harmonic y m b‖ * (0.72 + 38e-10 * ∑ u ∈ range (4 * S.fours), μ u b)
  simp only [smul_sub, sum_sub_distrib] at passed
  --> passed : ∀ (b : ℕ), ‖∑ x_1 ∈ alternate S.steps b, S.harmonic y m x_1 • twinBits (S.tilted x m x_1) - ∑ x_1 ∈ alternate S.steps b, S.harmonic y m x_1 • S.firstSum x m x_1‖ ≤ …
  refine (sum_le_sum fun b _ => ((own b).mono (add_le_add (passed b) le_rfl)).near).trans ?_
  --> ⊢ ∑ i ∈ range 2, (∑ b ∈ alternate S.steps i, ‖S.harmonic y m b‖ * (0.72 + 38e-10 * ∑ u ∈ range (4 * S.fours), μ u b) + (0.72 + 38e-10 * ∑ i ∈ alternate S.steps i, ‖twinBits (S.tilted x m i)‖)) ≤ …
  simp only [sum_add_distrib, ← mul_sum, sum_alternate, norm_eq_abs, sum_const, card_range,
    two_smul]
  --> ⊢ ∑ x ∈ range S.steps, |S.harmonic y m x| * (0.72 + 38e-10 * ∑ u ∈ range (4 * S.fours), μ u x) + (0.72 + 0.72 + 38e-10 * ∑ i ∈ range S.steps, ‖twinBits (S.tilted x m i)‖) ≤ … + ∑ x ∈ range S.steps, |S.harmonic y m x| * (0.72 + 38e-10 * ∑ u ∈ range (4 * S.fours), μ u x)
  linarith

/-- The errors of the first two sums, over all the orders. The checker's bound has 11 more units,
for the third sum. -/
theorem sum_errors_le :
    ∑ m ∈ range S.orders, ∑ b ∈ range 2, ‖twinBits (S.bowed x y b m) - S.secondSum x y b m‖ ≤
      (S.steps + 38) * (S.orders + 16) / 11 - 11 := by
  grw [sum_le_sum fun _ _ => h.sum_norm_bowed_sub_le hx hy]
  --> ⊢ ∑ i ∈ range S.orders, (1.45 + 38e-10 * ∑ v ∈ range S.steps, ∑ u ∈ range (4 * S.fours), μ u v * |S.harmonic x i u| + ∑ v ∈ range S.steps, |S.harmonic y i v| * (0.72 + 38e-10 * ∑ u ∈ range (4 * S.fours), μ u v)) ≤ …
  simp only [sum_add_distrib, ← mul_sum, ← sum_mul, sum_comm (s := range S.orders)]
  --> ⊢ ∑ x ∈ range S.orders, 1.45 + 38e-10 * ∑ x_1 ∈ range S.steps, ∑ x_2 ∈ range (4 * S.fours), μ x_2 x_1 * ∑ i ∈ range S.orders, |S.harmonic x i x_2| + ∑ x ∈ range S.steps, (∑ i ∈ range S.orders, |S.harmonic y i x|) * (0.72 + 38e-10 * ∑ u ∈ range (4 * S.fours), μ u x) ≤ …
  grw [h.sum_mul_le fun u _ => S.sum_abs_harmonic_le hx _ u,
    sum_le_sum fun v _ => mul_le_mul_of_nonneg_right (S.sum_abs_harmonic_le hy _ v) ?_, ← mul_sum,
    sum_add_distrib, ← mul_sum, h.total, ← sub_nonneg]
  --> ⊢ 0 ≤ … - (∑ x ∈ range S.orders, 1.45 + 38e-10 * (201e7 * (2 + ↑S.orders / 8)) + (2 + ↑S.orders / 8) * (∑ x ∈ range S.steps, 0.72 + 38e-10 * 201e7))
  · simp only [sum_const, card_range, nsmul_eq_mul]
    --> ⊢ 0 ≤ … - (↑S.orders * 1.45 + … + (2 + ↑S.orders / 8) * (↑S.steps * 0.72 + 38e-10 * 201e7))
    ring_nf; /-> ⊢ 0 ≤ 18866 / 1375 + ↑S.steps * (4 / 275) + ↑S.steps * ↑S.orders * (1 / 1100) + ↑S.orders * (2091 / 22000) -/ positivity
  --> v : ℕ;  x✝ : v ∈ range S.steps  ⊢ 0 ≤ 0.72 + 38e-10 * ∑ u ∈ range (4 * S.fours), μ u v
  · linarith [sum_nonneg fun u (_ : u ∈ range (4 * S.fours)) => h.nonneg u v]

/-- All the orders together still fit into a word. -/
theorem moduli_le : moduli (S.bowed x y) S.orders ≤ 2.02e9 := by
  have exact : ∑ m ∈ range S.orders, ∑ b ∈ range 2, ‖S.secondSum x y b m‖ ≤ 2.01e9 * 1 := by
    refine (sum_le_sum fun m _ =>
      sum_le_sum fun b _ => norm_sum_le_of_le (alternate _ b) fun v hv =>
        (norm_smul_le ..).trans <| mul_le_mul_of_nonneg_left
          (h.norm_firstSum_le (mem_range.1 (mem_filter.1 hv).1)) (norm_nonneg _)).trans ?_
    --> ⊢ ∑ i ∈ range S.orders, ∑ i_1 ∈ range 2, ∑ b ∈ alternate S.steps i_1, ‖S.harmonic y i b‖ * ∑ u ∈ range (4 * S.fours), μ u b * |S.harmonic x i u| ≤ 201e7 * 1
    simp only [sum_alternate, mul_comm ‖_‖, sum_mul, sum_comm (s := range S.orders), mul_assoc,
      ← mul_sum]
    --> ⊢ ∑ x_1 ∈ range S.steps, ∑ x_2 ∈ range (4 * S.fours), μ x_2 x_1 * ∑ i ∈ range S.orders, |S.harmonic x i x_2| * ‖S.harmonic y i x_1‖ ≤ 201e7 * 1
    exact h.sum_mul_le fun _ _ => by simpa [angular] using sum_abs_angular_le hx hy _ 0
  refine (sum_le_sum fun m _ =>
    sum_le_sum fun b _ => norm_le_insert' _ (S.secondSum x y b m)).trans ?_
  --> ⊢ ∑ i ∈ range S.orders, ∑ i_1 ∈ range 2, (‖S.secondSum x y i_1 i‖ + ‖twinBits (S.bowed x y i_1 i) - S.secondSum x y i_1 i‖) ≤ 202e7
  simp only [sum_add_distrib]
  --> ⊢ ∑ x_1 ∈ range S.orders, ∑ x_2 ∈ range 2, ‖S.secondSum x y x_2 x_1‖ + ∑ x_1 ∈ range S.orders, ∑ x_2 ∈ range 2, ‖twinBits (S.bowed x y x_2 x_1) - S.secondSum x y x_2 x_1‖ ≤ 202e7
  grw [exact, h.sum_errors_le hx hy, h.sizes.2.2.trans h.sizes.2.1, h.sizes.2.1]
  --> ⊢ 201e7 * 1 + ((↑256 + 38) * (↑256 + 16) / 11 - 11) ≤ 202e7
  norm_num

/-- **The twins of a ring** stand for the spectrum. -/
theorem norm_cosines_sub_le (s : ℕ) :
    ‖cosines S.orders (twinBits <| S.bowed x y · ·) φ s - S.value x y φ s‖ ≤
      (S.steps + 38) * (S.orders + 16) / 11 - 11 := by
  rw [value_eq, cosines_sub]
  --> ⊢ ‖cosines S.orders (… - S.secondSum x y) φ s‖ ≤ …
  exact norm_cosines_le.trans (h.sum_errors_le hx hy)

end Fits

end Jellium.Sharp.Synth.Spectrum

end

end Jellium.Upper.Sharp.Synthesis.Spectrum

section Jellium.Upper.Sharp.Synthesis.TaskBlock

/-!
# The spectrum of an overlap at one distance

Each pair of indices has a stack of radial integrals, one for every degree that completes their
triangle. Gaunt's coefficients turn these into one coefficient for each order. Once we have them, we
can see which indices and orders are small enough to drop. For distant dipoles, most of them are.

Each such integral is a *cell*, with a number `z`, and the *mass* of a stack is about the sum of
their moduli. A cell is its word times the `unit` of its stack, and a coefficient is its word times
a common `scale`. Both count in units of `synth_worth`. The indices `u` and `v`, and the heights `x`
and `y`, are as in `Spectrum.lean`.

## Main statements

* `TaskBlock.Gives`: what `Middle.lean` and `End.lean` show about the exact cells.
* `IsSound.norm_sub_coeffs_le`: the error from computing the coefficients in words.
* `IsSound.norm_coeffs_sub_le`: the error from dropping some of them.
* `IsSound.fits`: the others can't make the later sums overflow.
-/

open Real Finset Numerics Jellium.Math Jellium.Sharp.Sea

noncomputable section

namespace Jellium.Sharp.Synth

/-- How cell `z` of the degrees `l` and `k` depends on the angles. -/
def cellAngular (l k z : ℕ) (x y φ : ℝ) : ℝ :=
  ∑ m ∈ range (min l k + 1), gauntFactor m l k z * angular m l k x y φ

/-- A task of the family `f`, at one of the radii. -/
structure TaskBlock where (task f radius : ℕ)

variable {l k u v z m s scale N : ℕ} {x y φ : ℝ}

/-- Apart from a constant factor, `cellAngular` is the mean of three partial waves. -/
theorem cellAngular_eq (hx : x ∈ Set.Icc (-1) 1) (hy : y ∈ Set.Icc (-1) 1) (hz : z ≤ min l k) :
    cellAngular l k z x y φ =
      0.8 * (-1) ^ k * tripolar (l + k - 2 * z) l k Dir.up (direction x 0) (direction y φ) := by
  simp only [cellAngular, tripolar_eq_sum_gaunt hx hy, Complex.ofReal_sum, mul_sum]
  --> ⊢ ∑ i ∈ range (min l k + 1), ↑(gauntFactor i l k z * angular i l k x y φ) = ∑ i ∈ range (min l k + 1), 0.8 * (-1) ^ k * ↑(gaunt i l k (l + k - 2 * z) * angular i l k x y (0 - φ))
  refine sum_congr rfl fun m hm => ?_
  --> m : ℕ;  hm : m ∈ range (min l k + 1)
  --> ⊢ ↑(gauntFactor m l k z * angular m l k x y φ) = 0.8 * (-1) ^ k * ↑(gaunt m l k (l + k - 2 * z) * angular m l k x y (0 - φ))
  rw [gauntFactor, ite_eq_left (max_le (mem_range_succ_iff.1 hm) hz)]
  --> ⊢ ↑(0.8 * (-1) ^ k * gaunt m l k (l + k - 2 * z) * angular m l k x y φ) = …
  simp [angular, mul_assoc]

/-- An error in each order costs no more than an error in one. -/
theorem abs_sum_orders_le (hx : x ∈ Set.Icc (-1) 1) (hy : y ∈ Set.Icc (-1) 1) {a : ℕ → ℝ} {e : ℝ}
    (h : ∀ m ≤ N, |a m| ≤ e) : |∑ m ∈ range (N + 1), a m * angular m l k x y φ| ≤ e := by
  grw [abs_sum_le_sum_abs, sum_le_sum fun m hm => abs_mul_le (h m (mem_range_succ_iff.1 hm)) le_rfl,
    ← mul_sum]
  --> ⊢ e * ∑ i ∈ range N.succ, |angular i l k x y φ| ≤ e
  exact mul_le_of_le_one_right ((abs_nonneg _).trans (h 0 N.zero_le)) (sum_abs_angular_le hx hy _ φ)

theorem synth_cells_eq (e : ℕ) :
    synth_cells e u v = min (synth_degree e u) (synth_degree e v) + 1 := by
  grind [synth_cells, synth_degree]

theorem synth_cells_le (e u v : ℕ) : synth_cells e u v ≤ v + 1 :=
  Nat.succ_le_succ ((synth_degree_le ..).trans (min_le_right ..))

/-- The sum of the moduli of all words of the order `m`. -/
def Spectrum.orderMass (S : Spectrum) (m : ℕ) : ℝ :=
  ∑ v ∈ range (S.steps - m), ∑ u ∈ range (4 * S.fours), |bits (S.words u (m + v) m)|

namespace TaskBlock

variable (B : TaskBlock)

/-- This flag is 1 for a grid about two ends of the dipoles, and 0 for one about their middles. -/
abbrev ends : ℕ := synth_at_ends B.task

/-- The degree that an index stands for. -/
abbrev degree : ℕ → ℕ := synth_degree B.ends

/-- The number of cells in a stack. -/
abbrev cells : ℕ → ℕ → ℕ := synth_cells B.ends

/-- Applies `F` to the degrees of the row of a cell. -/
abbrev ofCell {α : Type} (F : ℕ → ℕ → α) (u v z : ℕ) : α :=
  F (synth_cell_first B.ends u v z) (synth_cell_second B.ends u v)

/-- The radial integral of a cell, if the rows have the values `R` at the nodes. -/
def cellSum (R : ℕ → ℕ → ℕ → ℝ) (u v z : ℕ) : ℝ :=
  (-1) ^ synth_cell_sign B.ends u v *
    ∑ j ∈ range (synth_nodes B.f), B.ofCell R u v z j *
      wave (synth_cell_wave B.ends u v z) (synth_number B.f j * grid_radius B.radius)

/-- What a stack contributes at these angles. -/
def stackSum (R : ℕ → ℕ → ℕ → ℝ) (x y φ : ℝ) (u v : ℕ) : ℝ :=
  ∑ z ∈ range (B.cells u v), B.cellSum R u v z * cellAngular (B.degree u) (B.degree v) z x y φ

/-- The sum of all stacks, if the second dipole has the sign `(-1) ^ s`. -/
def overStacks (s : ℕ) (F : ℕ → ℕ → ℝ) : ℂ :=
  ∑ v ∈ range (synth_steps B.task), ∑ u ∈ range (4 * synth_fours B.task), indexPhase s u v * F u v

/-- The unit of a stack's words. Between the middles, all its cells have the same row. -/
def unit (u v : ℕ) : ℕ :=
  ∑ z ∈ range (if B.ends = 0 then 1 else B.cells u v), B.ofCell (Row.divisor B.task) u v z

/-- The word for a cell. -/
def cellWord (u v z : ℕ) : ℕ :=
  letI word := B.ofCell (Row.radial B.task B.f) u v z B.radius (synth_cell_wave B.ends u v z)
  if B.cells u v ≤ z then synth_nil else if B.ends = 0 then word else
    synth_rescale (synth_cell_sign B.ends u v) word (B.ofCell (Row.divisor B.task) u v z)
      (B.unit u v)

/-- A bound on the error of `cellWord`, in the unit of its stack. -/
def cellSlip (u v z : ℕ) : ℝ :=
  if B.ends = 0 then 3.4 else B.ofCell (Row.divisor B.task) u v z / B.unit u v * 3.4 + 1 / 2

/-- A bound on all that a stack contributes. -/
def mass (u v : ℕ) : ℕ :=
  B.unit u v * (∑ x ∈ range ((B.cells u v + 1) / 2), synth_twin_mass (twins (B.cellWord u v) x) + 2)

/-- The dot product that gives a stack's coefficient of order `m`, before rounding. -/
def total (u v m : ℕ) : ℕ :=
  dot (twins (B.cellWord u v))
    (twins (synth_gaunt_word m (B.degree u) (B.degree v))) ((B.cells u v + 1) / 2)

/-- A stack's coefficient of order `m`, as the checker computes it. -/
def coeff (u v m : ℕ) : ℝ :=
  (B.unit u v * (B.total u v m / 0x100000) : ℕ) -
    (B.unit u v * (0x100000000 * ((B.cells u v + 1) / 2)) : ℕ)

/-- What a stack contributes at these angles, according to its computed coefficients. -/
def coeffSum (x y φ : ℝ) (u v : ℕ) : ℝ :=
  ∑ m ∈ range (B.cells u v), B.coeff u v m * angular m (B.degree u) (B.degree v) x y φ

/-- The word for a coefficient, on a scale that is common to all stacks. -/
def orderWord (scale u v m : ℕ) : ℕ :=
  if m < B.cells u v then
    synth_order_word ((B.cells u v + 1) / 2) (B.total u v m) (B.unit u v) scale else synth_nil

/-- What the trimming of the rows costs, for one index `v`. -/
def trimming (v : ℕ) : ℝ :=
  if B.ends = 0 then
    0.8 * ∑ band ∈ range 4,
      √(∑ u ∈ range (4 * synth_fours B.task), B.ofCell (Row.square B.task) u v 0 band)
  else ∑ u ∈ range (4 * synth_fours B.task), ∑ z ∈ range (B.cells u v), ∑ band ∈ range 4,
    √(B.ofCell (Row.square B.task) u v z band)

/-- What the rounding of the cells and of Gaunt's coefficients costs, for one index `v`. -/
def rounding (v : ℕ) : ℕ :=
  ∑ u ∈ range (4 * synth_fours B.task), B.unit u v * synth_stack_slip B.ends (B.cells u v)

/-- The sum of the masses, below these indices. -/
def massBelow (fours steps : ℕ) : ℕ := ∑ v ∈ range steps, ∑ u ∈ range (4 * fours), B.mass u v

/-- The trimmed rows give the number `Z`, within the errors that the checker allows for them. -/
def Gives (s : ℕ) (x y φ : ℝ) (Z : ℂ) : Prop :=
  ‖Z - synth_worth B.task * B.overStacks s (B.stackSum (Row.kept B.task B.f) x y φ)‖ ≤
    synth_ripple_error B.task B.f B.radius +
      synth_worth B.task * ∑ v ∈ range (synth_steps B.task), B.trimming v

/-- The task and the radius are within the sizes of our tables. -/
structure IsSound : Prop where
  checks : BandChecks
  isTask : IsTask B.task B.f
  radius_lt : B.radius < grid_radii
  fours : synth_fours B.task ≤ 64
  long : B.degree (4 * synth_fours B.task) ≤ synth_long
  short : synth_steps B.task ≤ synth_short
  waves : synth_task_waves B.task ≤ synth_radius_waves B.radius

/-- `S` holds some of the coefficients, on a scale at which they fit. -/
structure IsPart (S : Spectrum) (scale : ℕ) : Prop where
  ends : S.ends = B.ends
  words : S.words = B.orderWord scale
  fours : S.fours ≤ synth_fours B.task
  steps : S.steps ≤ synth_steps B.task
  orders : S.orders ≤ S.steps
  scale : B.massBelow S.fours S.steps < 2000000000 * scale

variable {B} {S : Spectrum}

theorem unit_pos : 0 < B.unit u v :=
  sum_pos (fun _ _ => Row.divisor_pos) (nonempty_range_iff.2 (by grind [synth_cells]))

/-- The checker allows for the errors of all cells, and of their factors. -/
theorem sum_cellSlip_le (hv : v < 256) :
    ∑ z ∈ range (B.cells u v), (B.cellSlip u v z + 0.51) + 2 ≤
      synth_stack_slip B.ends (B.cells u v) := by
  have pos : (B.unit u v : ℝ) ≠ 0 := mod_cast unit_pos.ne'
  by_cases middles : B.ends = 0 <;>
    simp only [cellSlip, synth_stack_slip, unit, middles, reduceIte, sum_add_distrib, ← sum_mul,
      ← sum_div, ← Nat.cast_sum, sum_const, card_range, nsmul_eq_mul] at pos ⊢
  --> middles : B.ends = 0;  pos : ↑(∑ x ∈ range 1, B.ofCell (Row.divisor B.task) u v x) ≠ 0
  --> ⊢ ↑(B.cells u v) * 3.4 + ↑(B.cells u v) * 0.51 + 2 ≤ ↑(4 * B.cells u v + 2)
  · push_cast; /-> ⊢ ↑(B.cells u v) * 3.4 + ↑(B.cells u v) * 0.51 + 2 ≤ 4 * ↑(B.cells u v) + 2 -/ linarith [(B.cells u v).cast_nonneg (α := ℝ)]
  --> middles : ¬B.ends = 0;  pos : ↑(∑ x ∈ range (B.cells u v), B.ofCell (Row.divisor B.task) u v x) ≠ 0
  --> ⊢ ↑(∑ x ∈ range (B.cells u v), B.ofCell (Row.divisor B.task) u v x) / ↑(∑ x ∈ range (B.cells u v), B.ofCell (Row.divisor B.task) u v x) * 3.4 + ↑(B.cells u v) * 1 / 2 + ↑(B.cells u v) * 0.51 + 2 ≤ ↑(B.cells u v + 7)
  have few : B.cells u v ≤ 128 := by grind [synth_cells, synth_degree]
  rw [div_self pos]; rify at few ⊢; /-> few : ↑(B.cells u v) ≤ 128  ⊢ 1 * 3.4 + ↑(B.cells u v) * 1 / 2 + ↑(B.cells u v) * 0.51 + 2 ≤ ↑(B.cells u v) + 7 -/ linarith

/-- The stacks are linear in the rows, so we can bound the trimming by itself. -/
theorem gives_of_near {Z : ℂ}
    (near : ‖Z - B.overStacks s (B.stackSum (Row.value B.task) x y φ) / 0.8‖ ≤
      synth_ripple_error B.task B.f B.radius)
    (trimmed : ∀ v < synth_steps B.task,
      ‖∑ u ∈ range (4 * synth_fours B.task),
          indexPhase s u v * B.stackSum (Row.lost B.task B.f) x y φ u v‖ ≤
        0.8 * synth_worth B.task * B.trimming v) :
    B.Gives s x y φ Z := by
  refine (norm_sub_le_norm_sub_add_norm_sub ..).trans (add_le_add near ?_)
  --> ⊢ ‖B.overStacks s (B.stackSum (Row.value B.task) x y φ) / 0.8 - ↑(synth_worth B.task) * B.overStacks s (B.stackSum (Row.kept B.task B.f) x y φ)‖ ≤ synth_worth B.task * ∑ v ∈ range (synth_steps B.task), B.trimming v
  convert norm_mul_le_of_le (le_refl ‖(0.8⁻¹ : ℂ)‖)
    (norm_sum_le_of_le _ fun v hv => trimmed v (mem_range.1 hv)) using 1
  --> ⊢ … = ‖0.8⁻¹ * ∑ b ∈ range (synth_steps B.task), ∑ u ∈ range (4 * synth_fours B.task), indexPhase s u b * ↑(B.stackSum (Row.lost B.task B.f) x y φ u b)‖
  · simp only [overStacks, stackSum, cellSum, mul_sum, sum_mul, sum_div, Complex.ofReal_sum,
      ← sum_sub_distrib]
    congr! 5
    --> a✝³ : x✝³ ∈ range (synth_steps B.task);  a✝² : x✝² ∈ range (4 * synth_fours B.task)
    --> a✝¹ : x✝¹ ∈ range (B.cells x✝² x✝³);  a✝ : x✝ ∈ range (synth_nodes B.f)  ⊢ (long)
    push_cast [ofCell, Row.lost]
    ring
  --> ⊢ … = ‖0.8⁻¹‖ * ∑ b ∈ range (synth_steps B.task), 0.8 * synth_worth B.task * B.trimming b
  · norm_num [← mul_sum]; /-> ⊢ … = 5 / 4 * (4 / 5 * synth_worth B.task * ∑ v ∈ range (synth_steps B.task), B.trimming v) -/ ring

namespace IsSound

variable (H : B.IsSound)
include H

/-! ### From the cells to the coefficients -/

theorem steps_lt : synth_steps B.task < 256 := (le_add_left H.short).trans_lt H.checks.waves

section

variable (hu : u < 4 * synth_fours B.task) (hv : v < synth_steps B.task)
include hu hv

theorem degrees_lt : B.degree u < synth_long ∧ B.degree v < synth_short := by
  have := H.long; have := H.short; /-> this✝ : B.degree (4 * synth_fours B.task) ≤ synth_long;  this : synth_steps B.task ≤ synth_short -/ grind [synth_degree]

theorem hasLine (z : ℕ) : HasLine B.radius (synth_cell_wave B.ends u v z) := by
  have := H.waves
  --> this : synth_task_waves B.task ≤ synth_radius_waves B.radius
  have := H.degrees_lt hu hv
  --> this : B.degree u < synth_long ∧ B.degree v < synth_short
  refine ⟨H.radius_lt, ?_, ?_⟩ <;>
    grind [synth_cell_wave, synth_task_waves, synth_steps, synth_degree, synth_waves]

theorem gaunt (m z : ℕ) :
    |gauntFactor m (B.degree u) (B.degree v) z| ≤ 1 ∧
    IsWord (synth_gaunt_word m (B.degree u) (B.degree v) z)
      (2 ^ 31 * gauntFactor m (B.degree u) (B.degree v) z) 0.51 :=
  H.checks.gaunt (H.degrees_lt hu hv).1 (H.degrees_lt hu hv).2 m z

/-- The word for a cell stands for the radial integral of its trimmed row. -/
theorem isWord_cell (hz : z < B.cells u v) :
    IsWord (B.cellWord u v z)
      (B.cellSum (Row.kept B.task B.f) u v z / B.unit u v) (B.cellSlip u v z) := by
  obtain ⟨a, small, near, e⟩ := Row.isWord_radial (l := synth_cell_first B.ends u v z)
    (k := synth_cell_second B.ends u v) H.checks H.isTask (H.hasLine hu hv z)
  --> a : ℝ;  small : |a| ≤ 201e7
  --> near : IsWord (Row.radial B.task B.f (synth_cell_first B.ends u v z) (synth_cell_second B.ends u v) B.radius (synth_cell_wave B.ends u v z)) a 3.4
  --> e : a * ↑(Row.divisor B.task (synth_cell_first B.ends u v z) (synth_cell_second B.ends u v)) = ∑ j ∈ range (synth_nodes B.f), Row.kept B.task B.f (synth_cell_first B.ends u v z) (synth_cell_second B.ends u v) j * wave (synth_cell_wave B.ends u v z) (synth_number B.f j * grid_radius B.radius)
  rw [cellWord, ite_eq_right hz.not_ge, cellSum, ← e, cellSlip]
  split_ifs with middles
  --> middles : B.ends = 0
  --> ⊢ IsWord (B.ofCell (Row.radial B.task B.f) u v z B.radius (synth_cell_wave B.ends u v z)) ((-1) ^ synth_cell_sign B.ends u v * (a * ↑(Row.divisor B.task (synth_cell_first B.ends u v z) (synth_cell_second B.ends u v))) / ↑(B.unit u v)) 3.4
  · refine near.mono ?_
    --> ⊢ |a - … / ↑(B.unit u v)| + 3.4 ≤ 3.4
    norm_num [unit, ofCell, middles, synth_cell_sign, synth_cell_first, Row.divisor_pos.ne']
  --> middles : ¬B.ends = 0
  --> ⊢ IsWord (synth_rescale (synth_cell_sign B.ends u v) (B.ofCell (Row.radial B.task B.f) u v z B.radius (synth_cell_wave B.ends u v z)) (B.ofCell (Row.divisor B.task) u v z) (B.unit u v)) ((-1) ^ synth_cell_sign B.ends u v * (a * ↑(Row.divisor B.task (synth_cell_first B.ends u v z) (synth_cell_second B.ends u v))) / ↑(B.unit u v)) (↑(B.ofCell (Row.divisor B.task) u v z) / ↑(B.unit u v) * 3.4 + 1 / 2)
  refine (near.rescale (by linarith) unit_pos ?_).mono (by ring_nf; /-> ⊢ 1 / 2 + … * (↑(B.unit u v))⁻¹ * (17 / 5) + |0| ≤ 1 / 2 + ↑(B.ofCell (Row.divisor B.task) u v z) * (↑(B.unit u v))⁻¹ * (17 / 5) -/ norm_num)
  --> ⊢ B.ofCell (Row.divisor B.task) u v z ≤ B.unit u v
  rw [unit, ite_eq_right middles]
  --> ⊢ B.ofCell (Row.divisor B.task) u v z ≤ ∑ z ∈ range (B.cells u v), B.ofCell (Row.divisor B.task) u v z
  exact single_le_sum (f := B.ofCell (Row.divisor B.task) u v) (by simp) (mem_range.2 hz)

theorem cellWord_lt (z : ℕ) : B.cellWord u v z < 2 ^ 32 :=
  (lt_or_ge z _).elim (fun hz => (H.isWord_cell hu hv hz).lt)
    fun le => by simp [cellWord, le, synth_nil]

/-- A coefficient is a dot product of words, apart from two units of rounding. -/
theorem abs_coeff_sub_le {a e : ℝ}
    (h : |∑ z ∈ range (2 * ((B.cells u v + 1) / 2)),
      bits (B.cellWord u v z) * word (synth_gaunt_word m (B.degree u) (B.degree v) z) - a| ≤ e) :
    |B.coeff u v m - B.unit u v * a| ≤ B.unit u v * (e + 2) := by
  have product := totals_dot (k := (B.cells u v + 1) / 2) (fun _ _ => rfl) (fun _ _ => rfl)
    (fun z _ => H.cellWord_lt hu hv z) fun z _ => isWord_self (H.gaunt hu hv m z).2.lt
  --> product : Totals ((B.cells u v + 1) / 2) (dot (twins (B.cellWord u v)) (twins (synth_gaunt_word m (B.degree u) (B.degree v))) ((B.cells u v + 1) / 2)) (∑ n ∈ range (2 * ((B.cells u v + 1) / 2)), bits (B.cellWord u v n) * word (synth_gaunt_word m (B.degree u) (B.degree v) n)) ((∑ n ∈ range (2 * ((B.cells u v + 1) / 2)), |bits (B.cellWord u v n)|) * (0 / 2 ^ 31))
  have floor := div_bounds (B.total u v m) (d := 0x100000) (by simp)
  --> floor : ↑1048576 * ↑(B.total u v m / 1048576) ≤ ↑(B.total u v m) ∧ ↑(B.total u v m) < ↑1048576 * (↑(B.total u v m / 1048576) + 1)
  have short : (((B.cells u v + 1) / 2 : ℕ) : ℝ) ≤ 256 := by
    have := H.steps_lt; have : B.cells u v ≤ _ := synth_cells_le ..; norm_cast; /-> this✝ : synth_steps B.task < 256;  this : B.cells u v ≤ v + 1  ⊢ (B.cells u v + 1) / 2 ≤ 256 -/ omega
  rw [← total, Totals] at product
  --> product : |(↑(B.total u v m) - 2 ^ 52 * ↑((B.cells u v + 1) / 2)) / 2 ^ 20 - ∑ n ∈ range (2 * ((B.cells u v + 1) / 2)), …| ≤ … * (0 / 2 ^ 31) + ↑((B.cells u v + 1) / 2) / 2 ^ 19
  rw [coeff, Nat.cast_mul, Nat.cast_mul, ← mul_sub, ← mul_sub]
  --> ⊢ |↑(B.unit u v) * (↑(B.total u v m / 1048576) - ↑(4294967296 * ((B.cells u v + 1) / 2)) - a)| ≤ ↑(B.unit u v) * (e + 2)
  refine abs_mul_le (Nat.abs_cast _).le ?_
  --> ⊢ |↑(B.total u v m / 1048576) - ↑(4294967296 * ((B.cells u v + 1) / 2)) - a| ≤ e + 2
  rw [abs_le] at *
  --> h : -e ≤ … ∧ ∑ z ∈ range (2 * ((B.cells u v + 1) / 2)), bits (B.cellWord u v z) * word (synth_gaunt_word m (B.degree u) (B.degree v) z) - a ≤ e
  --> ⊢ -(e + 2) ≤ … ∧ ↑(B.total u v m / 1048576) - ↑(4294967296 * ((B.cells u v + 1) / 2)) - a ≤ e + 2
  push_cast at floor ⊢
  --> floor : 1048576 * ↑(B.total u v m / 1048576) ≤ ↑(B.total u v m) ∧ ↑(B.total u v m) < 1048576 * (↑(B.total u v m / 1048576) + 1)
  --> ⊢ -(e + 2) ≤ ↑(B.total u v m / 1048576) - 4294967296 * ↑((B.cells u v + 1) / 2) - a ∧ ↑(B.total u v m / 1048576) - 4294967296 * ↑((B.cells u v + 1) / 2) - a ≤ e + 2
  constructor <;> linarith

/-- The mass of a stack bounds each of its coefficients. -/
theorem abs_coeff_le (m : ℕ) : |B.coeff u v m| ≤ B.mass u v := by
  simpa [mass, twins, cast_twin_mass (H.cellWord_lt hu hv _), sum_range_pairs] using
    H.abs_coeff_sub_le hu hv (m := m) (a := 0) ((congrArg _ (sub_zero _)).trans_le
      (abs_sum_mul_le fun z _ => abs_word_le (H.gaunt hu hv m z).2.lt))

/-- The computed coefficients of a stack give what its trimmed rows do, within `synth_stack_slip` of
its units. -/
theorem abs_coeffSum_sub_le (hx : x ∈ Set.Icc (-1) 1) (hy : y ∈ Set.Icc (-1) 1) :
    |B.coeffSum x y φ u v - B.stackSum (Row.kept B.task B.f) x y φ u v| ≤
      B.unit u v * synth_stack_slip B.ends (B.cells u v) := by
  have pos : (B.unit u v : ℝ) ≠ 0 := mod_cast unit_pos.ne'
  simp only [coeffSum, stackSum, cellAngular, ← synth_cells_eq, mul_sum, ← mul_assoc]
  --> ⊢ |∑ m ∈ range (B.cells u v), B.coeff u v m * angular m (B.degree u) (B.degree v) x y φ - ∑ x_1 ∈ range (B.cells u v), ∑ x_2 ∈ range (synth_cells B.ends u v), B.cellSum (Row.kept B.task B.f) u v x_1 * gauntFactor x_2 (B.degree u) (B.degree v) x_1 * angular x_2 (B.degree u) (B.degree v) x y φ| ≤ …
  rw [sum_comm, ← sum_sub_distrib]
  --> ⊢ |∑ x_1 ∈ range (B.cells u v), (B.coeff u v x_1 * angular x_1 (B.degree u) (B.degree v) x y φ - ∑ x_2 ∈ range (B.cells u v), B.cellSum (Row.kept B.task B.f) u v x_2 * gauntFactor x_1 (B.degree u) (B.degree v) x_2 * angular x_1 (B.degree u) (B.degree v) x y φ)| ≤ …
  simp only [← sum_mul, ← sub_mul]
  -- It is enough to bound the error of one order, in which both factors of each term are inexact.
  --> ⊢ |∑ x_1 ∈ range (B.cells u v), (B.coeff u v x_1 - ∑ i ∈ range (B.cells u v), B.cellSum (Row.kept B.task B.f) u v i * gauntFactor x_1 (B.degree u) (B.degree v) i) * …| ≤ …
  refine abs_sum_orders_le hx hy fun m _ => ?_
  --> m : ℕ;  x✝ : m ≤ synth_degree B.ends (min u v)
  --> ⊢ |B.coeff u v m - ∑ i ∈ range (B.cells u v), … * gauntFactor m (B.degree u) (B.degree v) i| ≤ …
  grw [← mul_div_cancel₀ (∑ _ ∈ _, _) pos, sum_div, ← sum_cellSlip_le (hv.trans H.steps_lt)]
  --> ⊢ |B.coeff u v m - ↑(B.unit u v) * ∑ i ∈ range (B.cells u v), … / ↑(B.unit u v)| ≤ ↑(B.unit u v) * (∑ z ∈ range (B.cells u v), (B.cellSlip u v z + 0.51) + 2)
  refine H.abs_coeff_sub_le hu hv ?_
  --> ⊢ |∑ z ∈ range (2 * ((B.cells u v + 1) / 2)), bits (B.cellWord u v z) * word (synth_gaunt_word m (B.degree u) (B.degree v) z) - …| ≤ …
  rw [← sum_subset (range_mono (show B.cells u v ≤ 2 * _ by omega)) fun z _ hz => by
    --> z : ℕ;  x✝ : z ∈ range (2 * ((B.cells u v + 1) / 2));  hz : z ∉ range (B.cells u v)
    --> ⊢ bits (B.cellWord u v z) * word (synth_gaunt_word m (B.degree u) (B.degree v) z) = 0
    simp [cellWord, not_lt.1 (mem_range.not.1 hz)], ← sum_sub_distrib]
  --> ⊢ |∑ x ∈ range (B.cells u v), (bits (B.cellWord u v x) * word (synth_gaunt_word m (B.degree u) (B.degree v) x) - B.cellSum (Row.kept B.task B.f) u v x * gauntFactor m (B.degree u) (B.degree v) x / ↑(B.unit u v))| ≤ …
  refine (abs_sum_le_sum_abs _ _).trans (sum_le_sum fun z hz => ?_)
  --> z : ℕ;  hz : z ∈ range (B.cells u v)
  --> ⊢ |bits (B.cellWord u v z) * word (synth_gaunt_word m (B.degree u) (B.degree v) z) - B.cellSum (Row.kept B.task B.f) u v z * gauntFactor m (B.degree u) (B.degree v) z / ↑(B.unit u v)| ≤ B.cellSlip u v z + 0.51
  have radial := H.isWord_cell hu hv (mem_range.1 hz)
  --> radial : IsWord (B.cellWord u v z) (B.cellSum (Row.kept B.task B.f) u v z / ↑(B.unit u v)) (B.cellSlip u v z)
  have first := abs_mul_le radial.near (H.gaunt hu hv m z).1
  --> first : |(bits (B.cellWord u v z) - B.cellSum (Row.kept B.task B.f) u v z / ↑(B.unit u v)) * gauntFactor m (B.degree u) (B.degree v) z| ≤ B.cellSlip u v z * 1
  have second := abs_mul_le (abs_word_le radial.lt) (H.gaunt hu hv m z).2.near
  --> second : |word (B.cellWord u v z) * (bits (synth_gaunt_word m (B.degree u) (B.degree v) z) - 2 ^ 31 * gauntFactor m (B.degree u) (B.degree v) z)| ≤ 1 * 0.51
  simp only [bits_eq, abs_le, mul_div_right_comm] at first second ⊢
  --> first : -(B.cellSlip u v z * 1) ≤ (2 ^ 31 * word (B.cellWord u v z) - …) * … ∧ (2 ^ 31 * word (B.cellWord u v z) - B.cellSum (Row.kept B.task B.f) u v z / ↑(B.unit u v)) * gauntFactor m (B.degree u) (B.degree v) z ≤ B.cellSlip u v z * 1
  --> second : -(1 * 0.51) ≤ word (B.cellWord u v z) * (2 ^ 31 * word … - …) ∧ word (B.cellWord u v z) * (2 ^ 31 * word (synth_gaunt_word m (B.degree u) (B.degree v) z) - 2 ^ 31 * gauntFactor m (B.degree u) (B.degree v) z) ≤ 1 * 0.51
  --> ⊢ -(B.cellSlip u v z + 0.51) ≤ 2 ^ 31 * word (B.cellWord u v z) * … - … / ↑(B.unit u v) * … ∧ 2 ^ 31 * word (B.cellWord u v z) * word (synth_gaunt_word m (B.degree u) (B.degree v) z) - B.cellSum (Row.kept B.task B.f) u v z / ↑(B.unit u v) * gauntFactor m (B.degree u) (B.degree v) z ≤ B.cellSlip u v z + 0.51
  constructor <;> linarith

end

/-- **The coefficients of all stacks** give what the trimmed rows do, within their `rounding`. -/
theorem norm_sub_coeffs_le (hx : x ∈ Set.Icc (-1) 1) (hy : y ∈ Set.Icc (-1) 1) :
    ‖B.overStacks s (B.stackSum (Row.kept B.task B.f) x y φ) - B.overStacks s (B.coeffSum x y φ)‖ ≤
      ∑ v ∈ range (synth_steps B.task), (B.rounding v : ℝ) := by
  simp only [overStacks, rounding, Nat.cast_sum, ← sum_sub_distrib, ← mul_sub, ← Complex.ofReal_sub]
  --> ⊢ ‖∑ x_1 ∈ range (synth_steps B.task), ∑ x_2 ∈ range (4 * synth_fours B.task), indexPhase s x_2 x_1 * ↑(B.stackSum (Row.kept B.task B.f) x y φ x_2 x_1 - B.coeffSum x y φ x_2 x_1)‖ ≤ ∑ v ∈ range (synth_steps B.task), ∑ x ∈ range (4 * synth_fours B.task), ↑(B.unit x v * synth_stack_slip B.ends (B.cells x v))
  refine norm_sum_le_of_le _ fun v hv => norm_sum_le_of_le _ fun u hu => ?_
  --> v : ℕ;  hv : v ∈ range (synth_steps B.task);  u : ℕ;  hu : u ∈ range (4 * synth_fours B.task)
  --> ⊢ ‖indexPhase s u v * ↑(B.stackSum (Row.kept B.task B.f) x y φ u v - B.coeffSum x y φ u v)‖ ≤ ↑(B.unit u v * synth_stack_slip B.ends (B.cells u v))
  grw [norm_indexPhase_mul, abs_sub_comm,
    H.abs_coeffSum_sub_le (mem_range.1 hu) (mem_range.1 hv) hx hy]
  --> ⊢ ↑(B.unit u v) * ↑(synth_stack_slip B.ends (B.cells u v)) ≤ …
  simp

variable (h : B.IsPart S scale)
include h

/-- On the common scale no coefficient overflows, since even the sum of the masses doesn't. -/
theorem isWord_words (hu : u < 4 * S.fours) (hv : v < S.steps) (hm : m < B.cells u v) :
    |B.coeff u v m / scale| ≤ B.mass u v / scale ∧
    IsWord (S.words u v m) (B.coeff u v m / scale) (1 / 2) := by
  have small := h.scale
  --> small : B.massBelow S.fours S.steps < 2000000000 * scale
  grw [massBelow, ← single_le_sum (by simp) (mem_range.2 hv),
    ← single_le_sum (by simp) (mem_range.2 hu)] at small
  --> small : B.mass u v < 2000000000 * scale
  have le : |B.coeff u v m / scale| ≤ B.mass u v / scale := by
    grw [abs_div, Nat.abs_cast, H.abs_coeff_le (by have := h.fours; omega) (hv.trans_le h.steps)]
  rw [h.words, orderWord, ite_eq_left hm]
  --> ⊢ … ∧ IsWord (synth_order_word ((B.cells u v + 1) / 2) (B.total u v m) (B.unit u v) scale) (B.coeff u v m / ↑scale) (1 / 2)
  refine ⟨le, isWord_round (by omega) (le.trans (div_le_of_le_mul₀ (by simp) (by norm_num) ?_))⟩
  --> ⊢ ↑(B.mass u v) ≤ 21e8 * ↑scale
  rify at small
  --> small : ↑(B.mass u v) < 2000000000 * ↑scale
  linarith [scale.cast_nonneg (α := ℝ)]

/-- The masses of the stacks keep all later sums from overflowing. -/
theorem fits : S.Fits fun u v => B.mass u v / scale + 1 / 2 := by
  have sizes := And.intro (h.fours.trans H.fours) (h.steps.trans H.steps_lt.le)
  --> sizes : S.fours ≤ 64 ∧ S.steps ≤ 256
  have zero {u v m} (le : B.cells u v ≤ m) : S.words u v m = synth_nil :=
    h.words ▸ ite_eq_right le.not_gt
  refine ⟨⟨sizes.1, sizes.2, h.orders⟩, fun _ _ => by positivity, fun u hu v hv m => ?_,
    fun lt => zero ((synth_cells_le ..).trans lt), ?_⟩
  --> u : ℕ;  hu : u < 4 * S.fours;  v : ℕ;  hv : v < S.steps;  m : ℕ
  --> ⊢ IsWord (S.words u v m) 0 (↑(B.mass u v) / ↑scale + 1 / 2)
  · rcases lt_or_ge m (B.cells u v) with hm | le
    --> hm : m < B.cells u v
    · exact (H.isWord_words h hu hv hm).2.mono (by grw [sub_zero, (H.isWord_words h hu hv hm).1])
    --> le : B.cells u v ≤ m
    · exact zero le ▸ isWord_nil
  --> ⊢ ∑ v ∈ range S.steps, ∑ u ∈ range (4 * S.fours), (↑(B.mass u v) / ↑scale + 1 / 2) ≤ 201e7
  simp only [sum_add_distrib, ← sum_div, ← Nat.cast_sum, sum_const, card_range, nsmul_eq_mul]
  --> ⊢ ↑(∑ x ∈ range S.steps, ∑ x_1 ∈ range (4 * S.fours), B.mass x_1 x) / ↑scale + ↑S.steps * (↑(4 * S.fours) * 1) / 2 ≤ 201e7
  grw [← massBelow, h.scale, sizes.1, sizes.2, Nat.cast_mul, mul_div_assoc, div_self_le_one]
  --> ⊢ ↑2000000000 * 1 + ↑256 * (↑(4 * 64) * 1) / 2 ≤ 201e7
  norm_num

/-- **What we lose by keeping only a part** of the indices and the orders, and by rounding to the
common scale. -/
theorem norm_coeffs_sub_le (hx : x ∈ Set.Icc (-1) 1) (hy : y ∈ Set.Icc (-1) 1) :
    ‖B.overStacks s (B.coeffSum x y φ) - scale * S.value x y φ s‖ ≤
      B.massBelow (synth_fours B.task) (synth_steps B.task) - B.massBelow S.fours S.steps +
        scale * (2 * S.fours * S.steps +
          ∑ m ∈ range (S.steps - S.orders), S.orderMass (S.orders + m)) := by
  let stack (v u) := indexPhase s u v * B.coeffSum x y φ u v
  let term (m v u) := indexPhase s u v * S.term x y φ u v m
  -- There are three errors: the stacks that we drop, the rounding, and the orders that we drop.
  have part := product_subset_product (range_mono h.steps)
    (range_mono (Nat.mul_le_mul_left 4 h.fours))
  --> part : range S.steps ×ˢ range (4 * S.fours) ⊆ range (synth_steps B.task) ×ˢ range (4 * synth_fours B.task)
  have dropped := norm_sum_le_of_le (_ \ range S.steps ×ˢ range (4 * S.fours))
    (f := fun p => stack p.1 p.2) fun p hp =>
      let ⟨hv, hu⟩ := mem_product.1 (mem_sdiff.1 hp).1
      (norm_indexPhase_mul ..).trans_le <| abs_sum_orders_le hx hy fun m _ =>
        H.abs_coeff_le (u := p.2) (v := p.1) (mem_range.1 hu) (mem_range.1 hv) m
  --> dropped : ‖∑ b ∈ range (synth_steps B.task) ×ˢ range (4 * synth_fours B.task) \ range S.steps ×ˢ range (4 * S.fours), stack b.1 b.2‖ ≤ ∑ b ∈ range (synth_steps B.task) ×ˢ range (4 * synth_fours B.task) \ range S.steps ×ˢ range (4 * S.fours), ↑(B.mass b.2 b.1)
  have rounding (v) (hv : v ∈ range S.steps) (u) (hu : u ∈ range (4 * S.fours)) :
      ‖∑ m ∈ range S.steps, term m v u - stack v u / scale‖ ≤ 1 / 2 := by
    rw [mem_range] at hv hu
    --> hv : v < S.steps;  hu : u < 4 * S.fours
    rw [← sum_subset (range_mono ((synth_cells_le B.ends u v).trans hv)) fun m _ hm => by
        --> m : ℕ;  x✝ : m ∈ range S.steps;  hm : m ∉ range (synth_cells B.ends u v)  ⊢ term m v u = 0
        simp [term, Spectrum.term, h.words, orderWord, mem_range.not.1 hm],
      ← mul_sum, mul_div_assoc, ← mul_sub]
    --> ⊢ ‖indexPhase s u v * (∑ i ∈ range (synth_cells B.ends u v), ↑(S.term x y φ u v i) - ↑(B.coeffSum x y φ u v) / ↑scale)‖ ≤ 1 / 2
    norm_cast
    --> ⊢ ‖indexPhase s u v * ↑(∑ i ∈ range (synth_cells B.ends u v), S.term x y φ u v i - B.coeffSum x y φ u v / ↑scale)‖ ≤ 1 / 2
    simp only [norm_indexPhase_mul, coeffSum, sum_div, ← sum_sub_distrib, Spectrum.term, h.ends,
      mul_div_right_comm, ← sub_mul]
    --> ⊢ |∑ x_1 ∈ range (synth_cells B.ends u v), (bits (S.words u v x_1) - B.coeff u v x_1 / ↑scale) * angular x_1 (synth_degree B.ends u) (synth_degree B.ends v) x y φ| ≤ 1 / 2
    exact abs_sum_orders_le hx hy fun m hm => (H.isWord_words h hu hv (Nat.lt_succ_of_le hm)).2.near
  have orders (m) : ‖∑ v ∈ range S.steps, ∑ u ∈ range (4 * S.fours), term m v u‖ ≤
      S.orderMass m := by
    rw [← sum_skip (m := m) fun v hv => by simp [term, Spectrum.term, (H.fits h).zero hv]]
    --> ⊢ ‖∑ i ∈ range (S.steps - m), ∑ u ∈ range (4 * S.fours), term m (m + i) u‖ ≤ S.orderMass m
    refine norm_sum_le_of_le _ fun v _ => norm_sum_le_of_le _ fun u _ => ?_
    --> v : ℕ;  x✝¹ : v ∈ range (S.steps - m);  u : ℕ;  x✝ : u ∈ range (4 * S.fours)
    --> ⊢ ‖term m (m + v) u‖ ≤ |bits (S.words u (m + v) m)|
    rw [norm_indexPhase_mul, Spectrum.term, abs_mul]
    --> ⊢ |bits (S.words u (m + v) m)| * |angular m (synth_degree S.ends u) (synth_degree S.ends (m + v)) x y φ| ≤ |bits (S.words u (m + v) m)|
    exact mul_le_of_le_one_right (abs_nonneg _)
      ((sum_singleton ..).ge.trans (sum_abs_angular_le hx hy {m} φ))
  -- They make up the whole difference, if we sum over the orders last.
  have swap : ∑ v ∈ range S.steps, ∑ u ∈ range (4 * S.fours), ∑ m ∈ range S.steps, term m v u =
      S.value x y φ s + ∑ m ∈ range (S.steps - S.orders),
        ∑ v ∈ range S.steps, ∑ u ∈ range (4 * S.fours), term (S.orders + m) v u := by
    rw [sum_comm_cycle]; nth_rw 1 [← Nat.add_sub_cancel' h.orders, sum_range_add]; /-> ⊢ ∑ x ∈ range S.orders, ∑ x_1 ∈ range S.steps, ∑ y ∈ range (4 * S.fours), term x x_1 y + ∑ x ∈ range (S.steps - S.orders), ∑ x_1 ∈ range S.steps, ∑ y ∈ range (4 * S.fours), term (S.orders + x) x_1 y = … -/ rfl
  have all := norm_sub_le_of_le dropped (norm_mul_le_of_le (Complex.norm_natCast scale).le
    (norm_sub_le_of_le (norm_sum_le_of_le _ fun v hv => norm_sum_le_of_le _ (rounding v hv))
      (norm_sum_le_of_le (range (S.steps - S.orders)) fun m _ => orders (S.orders + m))))
  simp only [sum_sdiff_eq_sub part, sum_product, sum_sub_distrib, swap, ← sum_div] at all
  have : (scale : ℂ) ≠ 0 := by have := h.scale; norm_cast; /-> this : B.massBelow S.fours S.steps < 2000000000 * scale  ⊢ ¬scale = 0 -/ omega
  convert all using 2
  · simp only [stack, overStacks]; field
  --> ⊢ … = ∑ x ∈ range (synth_steps B.task), ∑ x_1 ∈ range (4 * synth_fours B.task), ↑(B.mass x_1 x) - ∑ x ∈ range S.steps, ∑ x_1 ∈ range (4 * S.fours), ↑(B.mass x_1 x)
  · simp [massBelow]
  --> ⊢ … = ↑scale * ((∑ i ∈ range S.steps, ∑ i ∈ range (4 * S.fours), 1) / 2 + ∑ b ∈ range (S.steps - S.orders), S.orderMass (S.orders + b))
  · simp; ring_nf; /-> ⊢ True ∨ scale = 0 -/ simp

end IsSound

end Jellium.Sharp.Synth.TaskBlock

end

end Jellium.Upper.Sharp.Synthesis.TaskBlock

section Jellium.Upper.Sharp.Synthesis.End

/-!
# The overlaps where two ends meet

Here we expand each dipole about its end, so that the plane wave needs only a few degrees. The first
dipole points up, and so takes the part that the plane wave has in the main grid. The partial waves
are now complex, so each pair of degrees has four stacks.

Such a grid is a *ball*, and a partial wave of its plane wave is a *ripple*. The height `x` and the
index `u` belong to the axis of the second dipole, and `y` and `v` to the gap between the two ends.

## Main statements

* `IsBall.taskSum_shift`: an overlap in terms of the sources about their ends.
* `IsBall.gives`: the stacks give that overlap for the fits.
-/

open MeasureTheory Real Finset Numerics Jellium.Math Jellium.Sharp.Sea
open Complex (I)
open scoped Shortcuts ComplexConjugate RealInnerProductSpace

noncomputable section

namespace Jellium.Sharp.Synth.End

/-- A function of the second dipole, as it enters the overlap for either sign of its axis. -/
def turned (sign : ℕ) (F : ℝ → ℂ) (c : ℝ) : ℂ := if sign = 0 then F (-c) else conj (F c)

/-- The block's fits are about the ends of the dipoles of these two shells. -/
structure IsBall (B : TaskBlock) (shell : ℕ → ℕ) : Prop extends B.IsSound where
  ends : B.ends = 1
  ripples : synth_ripples B.task ≤ 32
  degrees : synth_task_degrees B.task 0 + synth_task_degrees B.task 1 ≤ 1024
  /-- Each fit is about an end of its own dipole, has complex partial waves, and is tested by one of
  Gauss's rules. -/
  shifted : ∀ c < synth_factors B.task, ∀ side < 2,
    letI fit := synth_fit B.task c side
    synth_end fit = shell side + 1 ∧ synth_degrees fit % 2 = 0 ∧
    IsGauss (synth_polar_rule (synth_polar fit))

variable {j k l z c fit sign side L K N : ℕ} {F G : ℝ → ℂ} {α β : ℕ → ℂ} {A B x y φ : ℝ}

theorem turned_zonalSum :
    turned sign (zonalSum K β) =
      zonalSum K fun k => if sign = 0 then (-1) ^ k * β k else conj (β k) := by
  ext c
  --> c : ℝ  ⊢ turned sign (zonalSum K β) c = zonalSum K (fun k => …) c
  by_cases h : sign = 0 <;> simp [turned, h, zonalSum, zonal_neg, mul_left_comm, mul_assoc]

/-- A fit stays as good if we reflect both functions, or conjugate them. -/
theorem fitted_turned (h : Fitted fit j F G) (sign : ℕ) :
    Fitted fit j (turned sign F) (turned sign G) := by
  obtain ⟨_, _, norm, near⟩ := h
  --> left✝ : Continuous F;  right✝ : Continuous G;  norm : NormLe heightMeasure G (synth_norm fit j)
  --> near : NormLe heightMeasure (fun c => F c - G c) (synth_residual fit j)
  have neg : MeasurePreserving Neg.neg heightMeasure heightMeasure :=
    measurePreserving_of_integral measurable_neg fun _ _ => by simp [integral_height]
  unfold turned
  --> ⊢ Fitted fit j (fun c => if sign = 0 then F (-c) else (starRingEnd ℂ) (F c)) fun c => if sign = 0 then G (-c) else (starRingEnd ℂ) (G c)
  split_ifs
  --> h✝ : sign = 0  ⊢ Fitted fit j (fun c => F (-c)) fun c => G (-c)
  exacts [⟨by fun_prop, by fun_prop, norm.comp neg, near.comp neg⟩,
    ⟨by fun_prop, by fun_prop, norm.conjugate, near.conjugate.congr fun _ => map_sub ..⟩]

/-- What the later ripples can contribute, between two finite series. -/
theorem norm_sub_ripples_le (hF : NormLe heightMeasure (zonalSum L α) A)
    (hG : NormLe heightMeasure (zonalSum K β) B) (hx : 0 < x) (hN : N ≤ 32) (hL : L + K ≤ 512)
    (a b c : Dir) :
    ‖triple (axialWave x) (zonalSum L α) (zonalSum K β) a b c -
        ∑ l ∈ range N,
          I ^ (l % 2) * wave l x * triple (zonal l ·) (zonalSum L α) (zonalSum K β) a b c‖ ≤
      ∑ l ∈ range (32 - N + 1), synth_ripple_size (N + l) x * (A * B) := by
  -- Two finite series see only finitely many ripples.
  have all {M} (hM : L + K ≤ M) : triple (axialWave x) (zonalSum L α) (zonalSum K β) a b c =
      ∑ l ∈ range M,
        I ^ (l % 2) * wave l x * triple (zonal l ·) (zonalSum L α) (zonalSum K β) a b c := by
    simp (disch := fun_prop) only [triple_zonalSum, mul_sum, sum_comm (s := range M)]
    --> ⊢ ∑ k ∈ range K, ∑ l ∈ range L, α l * β k * triple (axialWave x) (fun x => ↑(zonal l x)) (fun x => ↑(zonal k x)) ↑a ↑b ↑c = ∑ x_1 ∈ range K, ∑ y ∈ range L, ∑ x_2 ∈ range M, I ^ (x_2 % 2) * ↑(wave x_2 x) * (α y * β x_1 * triple (fun x => ↑(zonal x_2 x)) (fun x => ↑(zonal y x)) (fun x => ↑(zonal x_1 x)) ↑a ↑b ↑c)
    refine sum_congr rfl fun k _ => sum_congr rfl fun l _ => ?_
    --> k : ℕ;  x✝¹ : k ∈ range K;  l : ℕ;  x✝ : l ∈ range L
    --> ⊢ … = ∑ x_1 ∈ range M, I ^ (x_1 % 2) * ↑(wave x_1 x) * (α l * β k * triple (fun x => ↑(zonal x_1 x)) (fun x => ↑(zonal l x)) (fun x => ↑(zonal k x)) ↑a ↑b ↑c)
    rw [triple_eq_sum a b c continuous_axialWave (N := M) (by grind), mul_sum]
    --> ⊢ ∑ i ∈ range M, α l * β k * ((∫ (c : ℝ), axialWave x c * ↑(zonal i c) ∂heightMeasure) * tripolar i l k ↑a ↑b ↑c) = …
    exact sum_congr rfl fun _ _ => by rw [integral_axialWave_mul, tripolar]; /-> x✝ : x✝¹ ∈ range M  ⊢ α l * β k * (I ^ (x✝¹ % 2) * ↑(wave x✝¹ x) * triple (fun x => ↑(zonal x✝¹ x)) (fun x => ↑(zonal l x)) (fun x => ↑(zonal k x)) ↑a ↑b ↑c) = I ^ (x✝¹ % 2) * ↑(wave x✝¹ x) * (α l * β k * triple (fun x => ↑(zonal x✝¹ x)) (fun x => ↑(zonal l x)) (fun x => ↑(zonal k x)) ↑a ↑b ↑c) -/ ring
  -- We bound each ripple by its maximum.
  have each {l : ℕ} {p q : ℝ} (hp : √(2 * l + 1) ≤ p) (hq : |rayleigh l x| ≤ q) :
      ‖I ^ (l % 2) * wave l x * triple (zonal l ·) (zonalSum L α) (zonalSum K β) a b c‖ ≤
        p * q * (A * B) := by
    rw [mul_comm p, mul_assoc q]
    --> ⊢ … ≤ q * (p * (A * B))
    refine norm_mul_le_of_le (by simpa [wave]) (norm_triple_le (fun x hx => ?_) hF hG a b c)
    --> hx✝ : 0 < x✝
    --> all : ∀ {M : ℕ}, L + K ≤ M → triple (axialWave x✝) (zonalSum L α) (zonalSum K β) ↑a ↑b ↑c = ∑ l ∈ range M, I ^ (l % 2) * ↑(wave l x✝) * …
    --> hq : |rayleigh l x✝| ≤ q;  hx : x ∈ Set.Icc (-1) 1  ⊢ ‖↑(zonal l x)‖ ≤ p
    simpa [sea_harmonic_zero] using (abs_harmonic_le l.zero_le hx).trans hp
  rw [all (M := N + (32 - N) + 512) (by omega), sum_range_add, sum_range_add _ N, add_assoc,
    add_sub_cancel_left, sum_range_succ _ (32 - N), Nat.add_sub_cancel' hN]
  --> ⊢ ‖∑ x_1 ∈ range (32 - N), I ^ ((N + x_1) % 2) * ↑(wave (N + x_1) x) * triple (fun x => ↑(zonal (N + x_1) x)) (zonalSum L α) (zonalSum K β) ↑a ↑b ↑c + ∑ x_1 ∈ range 512, I ^ ((32 + x_1) % 2) * ↑(wave (32 + x_1) x) * triple (fun x => ↑(zonal (32 + x_1) x)) (zonalSum L α) (zonalSum K β) ↑a ↑b ↑c‖ ≤ ∑ x_1 ∈ range (32 - N), synth_ripple_size (N + x_1) x * (A * B) + synth_ripple_size 32 x * (A * B)
  refine norm_add_le_of_le (norm_sum_le_of_le _ fun l hl => ?_) <|
    (norm_sum_le_of_le _ fun l hl =>
      each (p := 33) ?_ ((nearSeries_rayleigh hx.le 32).2 _ le_self_add)).trans ?_
  --> l : ℕ;  hl : l ∈ range (32 - N)
  --> ⊢ ‖I ^ ((N + l) % 2) * ↑(wave (N + l) x) * triple (fun x => ↑(zonal (N + l) x)) (zonalSum L α) (zonalSum K β) ↑a ↑b ↑c‖ ≤ synth_ripple_size (N + l) x * (A * B)
  · rw [synth_ripple_size, ite_eq_left (by grind)]
    --> ⊢ … ≤ √(2 * ↑(N + l) + 1) * (|sharp_wave (N + l) x| + 1e-16) * (A * B)
    exact each le_rfl (by have := abs_sharp_wave_sub_le hx (N + l); /-> this : |sharp_wave (N + l) x - rayleigh (N + l) x| ≤ 1e-16  ⊢ |rayleigh (N + l) x| ≤ |sharp_wave (N + l) x| + 1e-16 -/ grind)
  --> l : ℕ;  hl : l ∈ range 512  ⊢ √(2 * ↑(32 + l) + 1) ≤ 33
  · exact sqrt_le_iff.2 (by norm_cast; /-> ⊢ 0 ≤ 33 ∧ 2 * (32 + l) + 1 ≤ 33 ^ 2 -/ grind)
  --> ⊢ ∑ b ∈ range 512, 33 * sharp_wave_tail 32 x * (A * B) ≤ synth_ripple_size 32 x * (A * B)
  · simp [synth_ripple_size, mul_assoc]

/-- A cell's term, if its row is the product of `f` and `g`. -/
def cellTerm (sign : ℕ) (f g : ℕ → ℝ) (u v z : ℕ) : ℂ :=
  indexPhase sign u v *
    (-1) ^ synth_cell_sign 1 u v * (f (synth_cell_first 1 u v z) * g (synth_cell_second 1 u v))

/-- The cells of the four stacks with the same degrees make up a product of complex numbers. -/
theorem sum_cellTerm (hs : sign < 2) (f g : ℕ → ℝ) :
    letI pair (f : ℕ → ℝ) (k) : ℂ := ⟨f (2 * k), f (2 * k + 1)⟩
    (-1) ^ l * ∑ b ∈ range 2, ∑ a ∈ range 2, cellTerm sign f g (2 * k + a) (2 * l + b) z =
      I ^ (l % 2) *
        (pair f (k + l - 2 * z) * if sign = 0 then (-1) ^ k * pair g k else conj (pair g k)) := by
  simp only [sum_range_succ, cellTerm, indexPhase, synth_cell_sign, synth_cell_first,
    synth_cell_second, Nat.mul_add_div two_pos, Nat.reduceDiv, one_ne_zero, ite_false, pow_add,
    Complex.mk_eq_add_mul_I, pow_mul' _ sign, neg_one_pow_eq_pow_mod_two (n := k),
    neg_one_pow_eq_pow_mod_two (n := l)]
  rcases k.mod_two_eq_zero_or_one with hk | hk <;> rcases l.mod_two_eq_zero_or_one with hl | hl <;>
    interval_cases sign <;> simp [Nat.add_mod, hk, hl] <;> grind [Complex.I_sq]

/-- One ripple between two fits, in terms of cells. -/
theorem triple_endSum {f g : ℕ} (even : synth_degrees f % 2 = 0 ∧ synth_degrees g % 2 = 0)
    (le : synth_degrees g ≤ 2 * K) (hs : sign < 2) (hx : x ∈ Set.Icc (-1) 1)
    (hy : y ∈ Set.Icc (-1) 1) :
    I ^ (l % 2) * triple (zonal l ·) (endSum f j) (turned sign (endSum g j)) (toDir hy φ) Dir.up
        (toDir hx 0) =
      ∑ b ∈ range 2, ∑ k ∈ range K, ∑ a ∈ range 2, ∑ z ∈ range (min k l + 1),
        cellTerm sign (synth_fit_wave f j) (synth_fit_wave g j) (2 * k + a) (2 * l + b) z *
          (cellAngular k l z x y φ / 0.8) := by
  have cycle (L k n m) :
      triple (zonal l ·) (zonal L ·) (zonal k ·) m Dir.up n = tripolar L k l Dir.up n m := by
    rw [triple_swap, triple_comm, tripolar]
  have beyond {f L} (h : synth_degrees f ≤ 2 * L) : endWave f j L = 0 := by
    rw [endWave, fit_wave_eq_zero h, fit_wave_eq_zero (by omega)]; /-> ⊢ { re := 0, im := 0 } = 0 -/ rfl
  rw [endSum, endSum, zonalSum_of_le (K := K) (fun _ _ => beyond (f := g) (by omega)) (by omega),
    turned_zonalSum, triple_zonalSum _ _ _ (by fun_prop), mul_sum, sum_comm (s := range 2)]
  refine sum_congr rfl fun k _ => ?_
  --> k : ℕ;  x✝ : k ∈ range K  ⊢ (long)
  simp only [cycle]
  --> ⊢ I ^ (l % 2) * ∑ x_1 ∈ range (synth_degrees f / 2), (endWave f j x_1 * if sign = 0 then (-1) ^ k * endWave g j k else (starRingEnd ℂ) (endWave g j k)) * tripolar x_1 k l ↑Dir.up ↑(toDir hx 0) ↑(toDir hy φ) = ∑ x_1 ∈ range 2, ∑ a ∈ range 2, ∑ z ∈ range (min k l + 1), cellTerm sign (synth_fit_wave f j) (synth_fit_wave g j) (2 * k + a) (2 * l + x_1) z * (↑(cellAngular k l z x y φ) / 0.8)
  rw [sum_mul_tripolar _ _ _ fun L _ _ => mul_eq_zero_of_left (beyond (by omega)) _, mul_sum,
    sum_comm_cycle]
  --> ⊢ ∑ i ∈ range (min k l + 1), I ^ (l % 2) * ((endWave f j (k + l - 2 * i) * …) * tripolar (k + l - 2 * i) k l ↑Dir.up ↑(toDir hx 0) ↑(toDir hy φ)) = ∑ z ∈ range (min k l + 1), ∑ x_1 ∈ range 2, ∑ y_1 ∈ range 2, cellTerm sign (synth_fit_wave f j) (synth_fit_wave g j) (2 * k + y_1) (2 * l + x_1) z * (↑(cellAngular k l z x y φ) / 0.8)
  refine sum_congr rfl fun z hz => ?_
  --> z : ℕ;  hz : z ∈ range (min k l + 1)
  --> ⊢ I ^ (l % 2) * ((endWave f j (k + l - 2 * z) * …) * tripolar (k + l - 2 * z) k l ↑Dir.up ↑(toDir hx 0) ↑(toDir hy φ)) = …
  simp only [← sum_mul, cellAngular_eq hx hy (mem_range_succ_iff.1 hz), endWave, toDir]
  rw [← mul_assoc, ← sum_cellTerm hs]; /-> ⊢ ((-1) ^ l * ∑ b ∈ range 2, ∑ a ∈ range 2, cellTerm sign (synth_fit_wave f j) (synth_fit_wave g j) (2 * k + a) (2 * l + b) z) * tripolar (k + l - 2 * z) k l (↑Dir.up) (direction x 0) (direction y φ) = (∑ i ∈ range 2, ∑ i_1 ∈ range 2, cellTerm sign (synth_fit_wave f j) (synth_fit_wave g j) (2 * k + i_1) (2 * l + i) z) * (0.8 * (-1) ^ l * tripolar (k + l - 2 * z) k l (↑Dir.up) (direction x 0) (direction y φ) / 0.8) -/ ring

namespace IsBall

variable {B : TaskBlock} {shell : ℕ → ℕ} (H : IsBall B shell)
include H

theorem areFitted (hs : side < 2) : AreFitted B.task B.f side shiftedSum endSum := fun c hc =>
  let ⟨shell, even, rule⟩ := H.shifted c (mem_range.1 hc) side hs
  ⟨(H.isTask.alike c (mem_range.1 hc) side hs).1, fun _ => fitted_end (by omega) even rule⟩

theorem areFitted_turned (sign : ℕ) :
    AreFitted B.task B.f 1 (turned sign <| shiftedSum · ·) (turned sign <| endSum · ·) :=
  fun c hc => (H.areFitted one_lt_two c hc).imp_right fun h j => fitted_turned (h j) sign

/-- If two ends have the gap `s • m`, then each dipole takes over the part of the plane wave that
leads from its middle to its end. -/
theorem taskSum_shift (hs : sign < 2) (s : ℝ) (n m : Space) :
    taskSum B.task B.f sourceSum sourceSum 1
        (s • m - (shell_length (shell 0) / 2) • Dir.up + (shell_length (shell 1) / 2) • n) Dir.up
        (-((-1 : ℝ) ^ sign • n)) =
      taskSum B.task B.f shiftedSum (turned sign <| shiftedSum · ·) s m Dir.up n := by
  refine sum_congr rfl fun c hc =>
    sum_congr rfl fun j _ => integral_congr_ae (.of_forall fun ω => ?_)
  --> c : ℕ;  hc : c ∈ range (synth_factors B.task);  j : ℕ;  x✝ : j ∈ range (synth_nodes B.f);  ω : Dir
  --> ⊢ (fun ω => axialWave (synth_number B.f j * 1) ⟪↑ω, … + (shell_length (shell 1) / 2) • n⟫ * (sourceSum (synth_fit B.task c 0) j ⟪↑ω, ↑Dir.up⟫ * sourceSum (synth_fit B.task c 1) j ⟪↑ω, -((-1) ^ sign • n)⟫)) ω = (fun ω => axialWave (synth_number B.f j * s) ⟪↑ω, m⟫ * (shiftedSum (synth_fit B.task c 0) j ⟪↑ω, ↑Dir.up⟫ * … (synth_fit B.task c 1) j ⟪↑ω, n⟫)) ω
  have ends (side hs) := (H.shifted c (mem_range.1 hc) side hs).1
  --> ends : ∀ side < 2, synth_end (synth_fit B.task c side) = shell side + 1
  have family (side hs) := (H.isTask.alike c (mem_range.1 hc) side hs).1
  --> family : ∀ side < 2, synth_fit_family (synth_fit B.task c side) = B.f
  have real (fit c) : conj (sourceSum fit j c) = sourceSum fit j c := by
    simp [sourceSum, conj_zonalSum]
  have join (a b c x y : ℂ) : a.exp * (b.exp * x * (c.exp * y)) = (a + b + c).exp * (x * y) := by
    simp only [Complex.exp_add]; /-> ⊢ … = Complex.exp a * Complex.exp b * Complex.exp c * (x * y) -/ ring
  interval_cases sign <;> simp [turned, shiftedSum, ends, family, real, axialWave,
    ← Complex.exp_conj, join, inner_add_right, inner_sub_right, inner_smul_right, map_ofNat,
    -mul_eq_mul_right_iff] <;> ring_nf

variable (hs : sign < 2) (hx : x ∈ Set.Icc (-1) 1) (hy : y ∈ Set.Icc (-1) 1)
include hs hx hy

/-- With exact rows, the stacks are the first ripples. -/
theorem overStacks_eq :
    B.overStacks sign (B.stackSum (Row.value B.task) x y φ) / 0.8 =
      ∑ c ∈ range (synth_factors B.task), ∑ j ∈ range (synth_nodes B.f),
        ∑ l ∈ range (synth_ripples B.task),
        I ^ (l % 2) * wave l (synth_number B.f j * grid_radius B.radius) *
          triple (zonal l ·) (endSum (synth_fit B.task c 0) j)
            (turned sign (endSum (synth_fit B.task c 1) j)) (toDir hy φ) Dir.up (toDir hx 0) := by
  have ends : synth_at_ends B.task = 1 := H.ends
  simp only [TaskBlock.overStacks, TaskBlock.stackSum, TaskBlock.cellSum, TaskBlock.ofCell,
    Row.value, sum_div, Complex.ofReal_sum, sum_mul, mul_sum, sum_comm (t := range (synth_nodes _))]
  simp only [sum_comm (t := range (synth_factors _))]
  refine sum_congr rfl fun c hc => sum_congr rfl fun j _ => ?_
  --> c : ℕ;  hc : c ∈ range (synth_factors B.task);  j : ℕ;  x✝ : j ∈ range (synth_nodes B.f)  ⊢ (long)
  rw [mem_range] at hc
  --> hc : c < synth_factors B.task  ⊢ (long)
  rw [synth_steps, ite_eq_right (by omega), sum_range_blocks]
  refine sum_congr rfl fun l _ => ?_
  --> l : ℕ;  x✝ : l ∈ range (synth_ripples B.task)  ⊢ (long)
  rw [mul_right_comm, triple_endSum (K := 2 * synth_fours B.task)
    ⟨(H.shifted c hc 0 two_pos).2.1, (H.shifted c hc 1 one_lt_two).2.1⟩
    (by rw [(H.isTask.alike c hc 1 one_lt_two).2.2, synth_fours, ends]; omega) hs, sum_mul]
  refine sum_congr rfl fun b hb => ?_
  --> b : ℕ;  hb : b ∈ range 2  ⊢ (long)
  rw [show ∀ n, 4 * n = 2 * (2 * n) by omega, sum_range_blocks]
  simp only [sum_mul]
  refine sum_congr rfl fun k _ => sum_congr rfl fun a ha => ?_
  --> k : ℕ;  x✝ : k ∈ range (2 * synth_fours B.task);  a : ℕ;  ha : a ∈ range 2  ⊢ (long)
  simp only [TaskBlock.cells, TaskBlock.degree, H.ends, synth_cells_eq, synth_degree,
    synth_cell_wave, one_ne_zero, ite_false,
    show (2 * k + a) / 2 = k ∧ (2 * l + b) / 2 = l by grind, cellTerm]
  congr! 1; push_cast; /-> a✝ : x✝ ∈ range (min k l + 1)  ⊢ (long) -/ ring

/-- **The stacks give the overlap of the fits**, apart from the later ripples. -/
theorem gives :
    B.Gives sign x y φ <| taskSum B.task B.f endSum (turned sign <| endSum · ·)
      (grid_radius B.radius) (toDir hy φ) Dir.up (toDir hx 0) := by
  have ends : B.ends ≠ 0 := by simp [H.ends]
  refine TaskBlock.gives_of_near ?_ fun v hv => ?_
  --> ⊢ ‖taskSum B.task B.f endSum … (grid_radius B.radius) ↑(toDir hy φ) ↑Dir.up ↑(toDir hx 0) - B.overStacks sign (B.stackSum (Row.value B.task) x y φ) / 0.8‖ ≤ synth_ripple_error B.task B.f B.radius
  · rw [H.overStacks_eq hs hx hy, synth_ripple_error, ite_eq_right ends]
    simp only [taskSum, ← sum_sub_distrib]
    refine norm_sum_le_of_le _ fun c hc => ?_
    --> c : ℕ;  hc : c ∈ range (synth_factors B.task)  ⊢ (long)
    obtain ⟨⟨f, first⟩, g, second⟩ :=
      And.intro (H.areFitted two_pos c hc) (H.areFitted_turned sign c hc)
    --> f : synth_fit_family (synth_fit B.task c 0) = B.f
    --> first : ∀ (j : ℕ), Fitted (synth_fit B.task c 0) j (shiftedSum (synth_fit B.task c 0) j) (endSum (synth_fit B.task c 0) j)
    --> g : synth_fit_family (synth_fit B.task c 1) = B.f
    --> second : ∀ (j : ℕ), Fitted (synth_fit B.task c 1) j ((fun x1 x2 => turned sign (shiftedSum x1 x2)) (synth_fit B.task c 1) j) ((fun x1 x2 => turned sign (endSum x1 x2)) (synth_fit B.task c 1) j)
    --> ⊢ (long)
    have same (side hs) := (H.isTask.alike c (mem_range.1 hc) side hs).2.2
    --> same : ∀ side < 2, synth_degrees (synth_fit B.task c side) = synth_task_degrees B.task side  ⊢ (long)
    simp only [endSum, turned_zonalSum, synth_chunk, f, g, ite_true, synth_later_ripples,
      sum_mul] at second ⊢
    --> second : ∀ (j : ℕ), Fitted (synth_fit B.task c 1) j (turned sign (shiftedSum (synth_fit B.task c 1) j)) (zonalSum (synth_degrees (synth_fit B.task c 1) / 2) fun k => if sign = 0 then (-1) ^ k * endWave (synth_fit B.task c 1) j k else (starRingEnd ℂ) (endWave (synth_fit B.task c 1) j k))
    --> ⊢ (long)
    refine (norm_sum_le_of_le _ fun j hj => norm_sub_ripples_le (first j).norm (second j).norm
      (mul_pos (H.checks.numbers _ H.isTask.family_lt j (mem_range.1 hj)).1
        (H.checks.radii _ H.radius_lt).1)
      H.ripples (by have := H.degrees; have := same 0; have := same 1; omega) ..).trans ?_
    simp only [sum_comm (t := range (_ + 1))]
    exact sum_le_sum fun _ _ => (sum_mul_le_chunks ..).trans <| sum_le_sum fun _ _ =>
      mul_le_mul_of_nonneg_left (chunk_mul_le ..) (sqrt_nonneg _)
  -- The rows are few, so we just add what we trim from each cell.
  --> v : ℕ;  hv : v < synth_steps B.task
  --> ⊢ ‖∑ u ∈ range (4 * synth_fours B.task), indexPhase sign u v * ↑(B.stackSum (Row.lost B.task B.f) x y φ u v)‖ ≤ 0.8 * synth_worth B.task * B.trimming v
  rw [TaskBlock.trimming, ite_eq_right ends, mul_sum]
  --> ⊢ … ≤ ∑ i ∈ range (4 * synth_fours B.task), 0.8 * synth_worth B.task * ∑ z ∈ range (B.cells i v), ∑ band ∈ range 4, √(B.ofCell (Row.square B.task) i v z band)
  refine norm_sum_le_of_le _ fun u hu => ?_
  --> u : ℕ;  hu : u ∈ range (4 * synth_fours B.task)
  --> ⊢ ‖…‖ ≤ 0.8 * synth_worth B.task * ∑ z ∈ range (B.cells u v), ∑ band ∈ range 4, √(B.ofCell (Row.square B.task) u v z band)
  rw [norm_indexPhase_mul, mul_sum]
  --> ⊢ |B.stackSum (Row.lost B.task B.f) x y φ u v| ≤ ∑ i ∈ range (B.cells u v), 0.8 * synth_worth B.task * ∑ band ∈ range 4, √(B.ofCell (Row.square B.task) u v i band)
  refine (abs_sum_mul_le fun z _ => abs_sum_orders_le hx hy fun m _ =>
    (H.gaunt (mem_range.1 hu) hv m z).1).trans (sum_le_sum fun z _ => ?_)
  --> z : ℕ;  x✝ : z ∈ range (B.cells u v)
  --> ⊢ |B.cellSum (Row.lost B.task B.f) u v z| ≤ 0.8 * synth_worth B.task * ∑ band ∈ range 4, √(B.ofCell (Row.square B.task) u v z band)
  grw [TaskBlock.cellSum, abs_mul, abs_neg_one_pow, one_mul, abs_sum_mul_le fun _ _ => abs_wave_le]
  --> ⊢ ∑ n ∈ range (synth_nodes B.f), |B.ofCell (Row.lost B.task B.f) u v z n| ≤ …
  simpa only [sum_singleton, sqrt_sq_eq_abs] using
    Row.sum_sqrt_le H.checks H.isTask {synth_cell_first B.ends u v z}

end IsBall

end Jellium.Sharp.Synth.End

end

end Jellium.Upper.Sharp.Synthesis.End

section Jellium.Upper.Sharp.Synthesis.Zone

/-!
# The tables of one zone

The checker keeps the rows of all overlaps in one flat table, and packs what it needs to find them
into single numbers. These are inner tables of `over_zone`, so we repeat their definitions here.

A *zone* is a range of distances of one job, and `o` is the number of an overlap. The tables have
three *shelves*, which list the rows, the stacks, and the twins of cells. Nothing here is
approximate: we just show that the checker finds the numbers that `Row.lean` and `TaskBlock.lean`
describe.

## Main statements

* `Zone.cellWord_eq`: the words for the cells.
* `Zone.sharedError_eq`: the errors that don't depend on the distance.
-/

open Finset Numerics Jellium.Sharp.Sea

noncomputable section

namespace Jellium.Sharp.Synth

/-- One zone of a job. -/
structure Zone where (job zone : ℕ)

namespace Zone

variable (Z : Zone)

/-- The number of a zone among those of all jobs. -/
abbrev sector : ℕ := synth_sector Z.job Z.zone

/-- The zone's task for overlap `o`. -/
abbrev task (o : ℕ) : ℕ := synth_task Z.sector o

/-- The zone's task for overlap `o`, at one of the radii. -/
abbrev blockAt (o radius : ℕ) : TaskBlock := ⟨Z.task o, synth_family o, radius⟩

/-- This flag is 1 for a grid about two ends of the dipoles, and 0 for one about their middles. -/
abbrev ends : ℕ := grid_at_ends Z.job

/-- Applies `F` to the task and the two degrees of a row. -/
def ofRow {α : Type} (F : ℕ → ℕ → ℕ → α) (row : ℕ) : α :=
  F (synth_row_name Z.sector row 0) (synth_row_name Z.sector row 1) (synth_row_name Z.sector row 2)

/-- The number of rows. -/
abbrev rows : ℕ := synth_start 0 Z.sector synth_overlaps

/-- The room for each row, which is the longest length, rounded up to a multiple of 4. -/
def stride : ℕ :=
  4 * ∑ x ∈ range synth_terms, min (∑ row ∈ range Z.rows, (Z.ofRow Row.before row 4 - 4 * x)) 1

/-- The twins of all rows. -/
def rowTwin (p : ℕ) : ℕ :=
  letI row := p / Z.stride
  letI word (n) := synth_round (Z.ofRow Row.product row n)
    (synth_offset (synth_row_name Z.sector row 0)) (Z.ofRow Row.divisor row)
  if p % Z.stride < Z.ofRow Row.before row 4 then synth_lift synth_fine (twins word (p % Z.stride))
  else 0

/-- The sum of a row's blanks. -/
def rowBlank (row : ℕ) : ℕ :=
  ∑ x ∈ range (Z.ofRow Row.before row 4), synth_blank synth_fine (Z.rowTwin (row * Z.stride + x))

/-- The lengths of a row, in four bytes. -/
def lengths (row : ℕ) : ℕ := ∑ band ∈ range 4, Z.ofRow Row.length row band * 256 ^ band

/-- The crosses and spares of one band, whose twins end at `p` and whose moments end at `q`. -/
def radial (p q count : ℕ) : ℕ :=
  ∑ n ∈ range count, synth_cross (Z.rowTwin (p - n) - synth_moment (q - n)) + synth_moment_spare q

/-- A radial integral. Its code holds the lengths, a line of the moments, and the row. -/
def waveWord (lines code : ℕ) : ℕ :=
  synth_dot_word synth_fine (Z.rowBlank (synth_cell_row code)) <|
    ∑ band ∈ range 4,
      letI count := synth_byte code band
      if count = 0 then 0 else
        Z.radial (synth_cell_row code * Z.stride + ∑ b ∈ range (band + 1), synth_byte code b - 1)
          (lines + synth_moment_start (synth_cell_line code * 4 + band) + (count - 1)) count

/-- The unit of a stack. -/
def unit (stack : ℕ) : ℕ :=
  letI o := synth_owner 1 Z.sector stack
  letI u := synth_high 1 Z.sector o stack
  letI v := synth_low 1 Z.sector o stack
  ∑ z ∈ range (if Z.ends = 0 then 1 else synth_cells Z.ends u v),
    Z.ofRow Row.divisor (synth_row Z.sector o u v z)

/-- The two codes of cell `q`. The first (`what = 0`) leads to its radial integral, and the second
holds its sign and the unit of its stack. -/
def cellCode (what q : ℕ) : ℕ :=
  let o := synth_owner 2 Z.sector (q / 2)
  let u := synth_high 2 Z.sector o (q / 2)
  let y := synth_low 2 Z.sector o (q / 2)
  let v := synth_step y
  let z := 2 * (y - synth_stair v) + q % 2
  let row := synth_row Z.sector o u v z
  if synth_cells Z.ends u v ≤ z then 0 else if what = 0 then
    synth_cell_code (Z.lengths row) (synth_cell_wave Z.ends u v z * 3 + synth_family o) row
  else 2 * Z.unit (synth_place 1 Z.sector o u v) + synth_cell_sign Z.ends u v % 2

/-- The word for cell `q`, if the moments of its radius begin at the place `lines`. -/
def cellWord (lines q : ℕ) : ℕ :=
  letI code := Z.cellCode 0 q
  if sea_half code 0 = 0 then synth_nil else if Z.ends = 0 then Z.waveWord lines code else
    synth_rescale (Z.cellCode 1 q) (Z.waveWord lines code)
      (Z.ofRow Row.divisor (synth_cell_row code)) (Z.cellCode 1 q / 2)

/-- The errors that all blocks share. -/
def sharedError (o : ℕ) : ℝ :=
  letI all := range (4 * synth_fours (Z.task o))
  letI square (u v z) := Z.ofRow Row.square (synth_row Z.sector o u v z)
  synth_task_error Z.job (Z.task o) (synth_family o) +
    synth_worth (Z.task o) * ∑ v ∈ range (synth_steps (Z.task o)),
      ((if Z.ends = 0 then 0.8 * ∑ band ∈ range 4, √(∑ u ∈ all, square u v 0 band) else
          ∑ u ∈ all, ∑ z ∈ range (synth_cells Z.ends u v), ∑ band ∈ range 4, √(square u v z band)) +
        (∑ u ∈ all, Z.unit (synth_place 1 Z.sector o u v) *
          synth_stack_slip Z.ends (synth_cells Z.ends u v) : ℕ))

variable {Z} {o u v x y z f L row band radius shelf line code : ℕ}

/-- The parts of a cell's code don't overlap. -/
theorem code_fields (h : line < 1024) (e : synth_cell_code (Z.lengths row) line row = code) :
    synth_cell_row code = row ∧ synth_cell_line code = line ∧ sea_half code 0 = Z.lengths row ∧
    ∀ band < 4, synth_byte code band = Z.ofRow Row.length row band := by
  have byte (band) : Z.ofRow Row.length row band < 256 := Nat.mod_lt _ (by simp)
  simp only [synth_cell_code, synth_cell_row, synth_cell_line, synth_twin, synth_byte, synth_above,
    sea_half, lengths, sum_range_succ, sum_range_zero, Nat.forall_lt_succ_right, reduceIte] at e ⊢
  --> e : 0 + Z.ofRow Row.length row 0 * 256 ^ 0 + Z.ofRow Row.length row 1 * 256 ^ 1 + Z.ofRow Row.length row 2 * 256 ^ 2 + Z.ofRow Row.length row 3 * 256 ^ 3 + 4294967296 * (line + 1024 * row) = code
  --> ⊢ (long)
  have := byte 0
  --> this : Z.ofRow Row.length row 0 < 256  ⊢ (long)
  have := byte 1
  --> this : Z.ofRow Row.length row 1 < 256  ⊢ (long)
  have := byte 2
  --> this : Z.ofRow Row.length row 2 < 256  ⊢ (long)
  have := byte 3
  --> this : Z.ofRow Row.length row 3 < 256  ⊢ (long)
  and_intros <;> omega

section

variable (listed : row < Z.rows)
include listed

/-- Each row fits into the stride, since that counts each four twins that some row needs. -/
theorem le_stride : Z.ofRow Row.before row 4 ≤ Z.stride := by
  have short : Z.ofRow Row.before row 4 ≤ 4 * synth_terms :=
    sum_le_card_nsmul (range 4) _ _ fun _ _ => Row.length_le.1
  grw [stride, ← sum_le_sum_of_subset
      (range_mono (show (Z.ofRow Row.before row 4 + 3) / 4 ≤ synth_terms by omega)),
    ← card_nsmul_le_sum _ _ 1 fun x hx => ?_]
  --> ⊢ Z.ofRow Row.before row 4 ≤ 4 * #(range ((Z.ofRow Row.before row 4 + 3) / 4)) • 1
  · simp; /-> ⊢ Z.ofRow Row.before row 4 ≤ 4 * ((Z.ofRow Row.before row 4 + 3) / 4) -/ omega
  --> x : ℕ;  hx : x ∈ range ((Z.ofRow Row.before row 4 + 3) / 4)
  --> ⊢ 1 ≤ min (∑ row ∈ range Z.rows, (Z.ofRow Row.before row 4 - 4 * x)) 1
  · grw [← single_le_sum (by simp) (mem_range.2 listed)]; /-> ⊢ 1 ≤ min (Z.ofRow Row.before row 4 - 4 * x) 1 -/ grind

/-- Where the flat table keeps twin `x` of one band of a row. -/
theorem rowTwin_eq (hb : band < 4) (hx : x < Z.ofRow Row.length row band) :
    Z.rowTwin (row * Z.stride + (Z.ofRow Row.before row band + x)) =
      synth_lift synth_fine (twins (Z.ofRow Row.words row band) x) := by
  have lt : Z.ofRow Row.before row band + x < Z.ofRow Row.before row 4 :=
    (Nat.add_lt_add_left hx _).trans_le (sum_add_le_sum hb)
  simp only [rowTwin, two_digits (lt.trans_le (le_stride listed)), lt, ite_true]
  --> ⊢ synth_lift synth_fine (twins (fun n => synth_round (Z.ofRow Row.product row n) (synth_offset (synth_row_name Z.sector row 0)) (Z.ofRow Row.divisor row)) (Z.ofRow Row.before row band + x)) = …
  rw [ofRow] at hx
  --> hx : x < Row.length (synth_row_name Z.sector row 0) (synth_row_name Z.sector row 1) (synth_row_name Z.sector row 2) band
  simp (disch := omega) only [twins, ofRow, mul_add, add_assoc, Row.product_eq, Row.words]

/-- The code of a cell leads the checker to the right row, and to the right line of the moments. -/
theorem waveWord_eq (family : synth_family (synth_row_name Z.sector row 0 % synth_overlaps) = f)
    (hf : f < 3) (hL : L * 3 + f < 1024)
    (e : synth_cell_code (Z.lengths row) (L * 3 + f) row = code) :
    Z.waveWord (synth_first_line radius * synth_width) code =
      Z.ofRow (Row.radial · f) row radius L := by
  obtain ⟨own, line, -, bytes⟩ := code_fields hL e
  --> own : synth_cell_row code = row;  line : synth_cell_line code = L * 3 + f
  --> bytes : ∀ band < 4, synth_byte code band = Z.ofRow Row.length row band
  rw [waveWord, own, line]
  --> ⊢ synth_dot_word synth_fine (Z.rowBlank row) (∑ band ∈ range 4, if synth_byte code band = 0 then 0 else Z.radial (row * Z.stride + ∑ b ∈ range (band + 1), synth_byte code b - 1) (synth_first_line radius * synth_width + synth_moment_start ((L * 3 + f) * 4 + band) + (synth_byte code band - 1)) (synth_byte code band)) = …
  refine congrArg₂ _
    ((sum_range_sum ..).trans <| sum_congr rfl fun band hb =>
      sum_congr rfl fun x hx => congrArg _ (rowTwin_eq listed (mem_range.1 hb) (mem_range.1 hx)))
    (sum_congr rfl fun band hb => ?_)
  --> band : ℕ;  hb : band ∈ range 4
  --> ⊢ (if synth_byte code band = 0 then 0 else …) = crosses synth_fine (Row.words (synth_row_name Z.sector row 0) (synth_row_name Z.sector row 1) (synth_row_name Z.sector row 2) band) (synth_moment_factor (synth_first_line radius + L) f band) (Row.length (synth_row_name Z.sector row 0) (synth_row_name Z.sector row 1) (synth_row_name Z.sector row 2) band)
  rw [mem_range] at hb
  --> hb : band < 4
  have short : Z.ofRow Row.length row band ≤ synth_cap (f * 4 + band) := family ▸ Row.length_le_cap
  rw [sum_range_succ, bytes band hb,
    show ∑ b ∈ range band, _ = Z.ofRow Row.before row band from
      sum_congr rfl fun b lt => bytes b ((mem_range.1 lt).trans hb)]
  --> ⊢ (if Z.ofRow Row.length row band = 0 then 0 else Z.radial (row * Z.stride + (Z.ofRow Row.before row band + Z.ofRow Row.length row band) - 1) (… + (Z.ofRow Row.length row band - 1)) (Z.ofRow Row.length row band)) = …
  show _ = crosses _ _ _ (Z.ofRow Row.length row band)
  --> ⊢ … = crosses synth_fine … … (Z.ofRow Row.length row band)
  split_ifs with none
  --> none : Z.ofRow Row.length row band = 0
  --> ⊢ 0 = crosses synth_fine (Row.words (synth_row_name Z.sector row 0) (synth_row_name Z.sector row 1) (synth_row_name Z.sector row 2) band) (synth_moment_factor (synth_first_line radius + L) f band) (Z.ofRow Row.length row band)
  · simp [crosses, none]
  --> none : ¬Z.ofRow Row.length row band = 0  ⊢ (long)
  rw [radial, synth_moment_spare, (synth_moment_eq hf hb (by omega)).1,
    Nat.sub_add_cancel (by omega)]
  --> ⊢ ∑ n ∈ range (Z.ofRow Row.length row band), synth_cross (Z.rowTwin (… - 1 - n) - synth_moment (… + (Z.ofRow Row.length row band - 1) - n)) + ∑ n ∈ range (Z.ofRow Row.length row band), synth_spare synth_fine (synth_moment (synth_first_line radius * synth_width + synth_moment_start ((L * 3 + f) * 4 + band) + (Z.ofRow Row.length row band - 1) - n)) = …
  exact crosses_eq
    (fun n x _ => (congrArg Z.rowTwin (by omega)).trans (rowTwin_eq listed hb (by omega)))
    fun n x _ => (congrArg synth_moment (by omega)).trans
      (synth_moment_eq (first := synth_first_line radius) (L := L) (i := x) hf hb (by omega)).2

end

/-- A row without terms has no integrals. -/
theorem radial_eq_nil (h : Z.lengths row = 0) :
    Z.ofRow (Row.radial · f) row radius L = synth_nil := by
  simp only [lengths, sum_eq_zero_iff, mul_eq_zero_iff_right (NeZero.ne _), ofRow] at h
  --> h : ∀ i ∈ range 4, Row.length (synth_row_name Z.sector row 0) (synth_row_name Z.sector row 1) (synth_row_name Z.sector row 2) i = 0
  simp +contextual only [ofRow, Row.radial, h, blanks, crosses, sum_range_zero, add_zero]
  --> ⊢ synth_dot_word synth_fine (∑ x ∈ range 4, 0) (∑ x ∈ range 4, 0) = synth_nil
  exact synth_round_self _ (by decide)

variable (ho : o < synth_overlaps)
include ho

theorem owner_eq (hx : x < 4 * synth_fours (Z.task o) * synth_depth shelf (Z.task o)) :
    synth_owner shelf Z.sector (synth_start shelf Z.sector o + x) = o :=
  count_ended (synth_start.eq_1 _ _) ho.le hx

section

variable (hu : u < 4 * synth_fours (Z.task o))
include hu

/-- A place on a shelf knows where it belongs. -/
theorem place_digits (shelf : ℕ) (hy : y < synth_depth shelf (Z.task o)) :
    letI p := synth_place shelf Z.sector o u y
    synth_owner shelf Z.sector p = o ∧ synth_high shelf Z.sector o p = u ∧
    synth_low shelf Z.sector o p = y ∧ p < synth_start shelf Z.sector synth_overlaps := by
  simp only [synth_place, add_assoc, owner_eq ho (two_digits_lt hu hy), synth_high, synth_low,
    Nat.add_sub_cancel_left, two_digits hy, true_and]
  --> ⊢ synth_start shelf Z.sector o + (u * synth_depth shelf (synth_task Z.sector o) + y) < …
  exact (Nat.add_lt_add_left (two_digits_lt hu hy) _).trans_le (sum_add_le_sum ho)

variable (hv : v < synth_steps (Z.task o))
include hv

/-- The row of every cell is on its shelf. -/
theorem row_spec (hz : z < synth_cells (synth_at_ends (Z.task o)) u v) :
    letI name := synth_row_name Z.sector (synth_row Z.sector o u v z)
    synth_row Z.sector o u v z < Z.rows ∧ name 0 = Z.task o ∧
    name 1 = synth_cell_first (synth_at_ends (Z.task o)) u v z ∧
    name 2 = synth_cell_second (synth_at_ends (Z.task o)) u v := by
  by_cases h : synth_at_ends (Z.task o) = 0 <;>
    simp only [synth_row_name, synth_row, synth_cells, synth_degree, synth_cell_first, synth_lowest,
      synth_cell_second, h, reduceIte, Nat.reduceEqDiff] at hz ⊢
  --> h : synth_at_ends (Z.task o) = 0;  hz : z < min u v + 1  ⊢ (long)
  · simp [place_digits ho hu 0 (y := v) (by simpa [synth_depth, h]), h]
  --> h : ¬synth_at_ends (Z.task o) = 0;  hz : z < min u v / 2 + 1  ⊢ (long)
  have : synth_steps (Z.task o) = _ := ite_eq_right h
  --> this : synth_steps (Z.task o) = 2 * synth_ripples (Z.task o)  ⊢ (long)
  have : synth_depth 0 (Z.task o) = 2 * (synth_steps (Z.task o) - 1) := by simp [synth_depth, h]
  unfold task at *
  --> hu : u < 4 * synth_fours (synth_task Z.sector o);  hv : v < synth_steps (synth_task Z.sector o)
  --> h : ¬synth_at_ends (synth_task Z.sector o) = 0
  --> this✝ : synth_steps (synth_task Z.sector o) = 2 * synth_ripples (synth_task Z.sector o)
  --> this : synth_depth 0 (synth_task Z.sector o) = 2 * (synth_steps (synth_task Z.sector o) - 1)
  --> ⊢ (long)
  simp (disch := (unfold task; omega)) only [place_digits ho, h, ite_false, true_and, and_true]
  --> ⊢ 2 * ((2 * (u / 2) + (v + u / 2) % 2) / 2 + 1) - synth_steps (synth_task Z.sector o) + (2 * (u / 2 + v / 2 - 2 * z) + (u + u / 2 + v / 2) % 2 - (2 * ((2 * (u / 2) + (v + u / 2) % 2) / 2 + 1) - synth_steps (synth_task Z.sector o))) = 2 * (u / 2 + v / 2 - 2 * z) + (u + u / 2 + v / 2) % 2
  omega

theorem ofRow_row {α : Type} (F : ℕ → ℕ → ℕ → α) (hz : z < (Z.blockAt o radius).cells u v) :
    Z.ofRow F (synth_row Z.sector o u v z) = (Z.blockAt o radius).ofCell (F (Z.task o)) u v z := by
  simp only [ofRow, row_spec ho hu hv hz]

variable (ends : synth_at_ends (Z.task o) = Z.ends)
include ends

theorem unit_eq : Z.unit (synth_place 1 Z.sector o u v) = (Z.blockAt o radius).unit u v := by
  simp only [unit, place_digits ho hu 1 hv, ← ends]
  --> ⊢ ∑ x ∈ range (if synth_at_ends (Z.task o) = 0 then 1 else synth_cells (synth_at_ends (Z.task o)) u v), Z.ofRow Row.divisor (synth_row Z.sector o u v x) = (Z.blockAt o radius).unit u v
  exact sum_congr rfl fun z hz => ofRow_row ho hu hv _ (by grind [synth_cells])

/-- **The checker finds the words of a stack's cells.** -/
theorem cellWord_eq (H : (Z.blockAt o radius).IsSound) (hz : z / 2 < v / 2 + 1) :
    Z.cellWord (synth_first_line radius * synth_width)
        (2 * synth_first_cell Z.sector (synth_place 1 Z.sector o u v) + z) =
      (Z.blockAt o radius).cellWord u v z := by
  have place : synth_first_cell Z.sector (synth_place 1 Z.sector o u v) + z / 2 =
      synth_place 2 Z.sector o u (synth_stair v + z / 2) := by
    simp only [synth_first_cell, place_digits ho hu 1 hv]; /-> ⊢ synth_place 2 Z.sector o u (synth_stair v) + z / 2 = synth_place 2 Z.sector o u (synth_stair v + z / 2) -/ exact add_assoc ..
  simp only [cellWord, cellCode, Nat.mul_add_div two_pos, Nat.mul_add_mod, place, ← ends,
    place_digits ho hu 2 (stair_lt hz hv), synth_step_eq hz, Nat.add_sub_cancel_left,
    Nat.div_add_mod, unit_eq (radius := radius) ho hu hv ends, one_ne_zero, ite_true, ite_false]
  by_cases le : synth_cells (synth_at_ends (Z.task o)) u v ≤ z
  --> le : synth_cells (synth_at_ends (Z.task o)) u v ≤ z  ⊢ (long)
  · simp [TaskBlock.cellWord, le, sea_half]
  --> le : ¬synth_cells (synth_at_ends (Z.task o)) u v ≤ z  ⊢ (long)
  simp only [TaskBlock.cellWord, le, ite_false]
  generalize e : synth_cell_code _ _ _ = code
  --> code : ℕ
  --> e : synth_cell_code (Z.lengths (synth_row Z.sector o u v z)) (synth_cell_wave (synth_at_ends (Z.task o)) u v z * 3 + synth_family o) (synth_row Z.sector o u v z) = code
  --> ⊢ (long)
  have line : synth_cell_wave (synth_at_ends (Z.task o)) u v z * 3 + synth_family o < 1024 :=
    (two_digits_lt ((H.hasLine hu hv z).lt.trans H.checks.waves) H.isTask.family_lt).trans (by simp)
  have row {α} (F) := ofRow_row (α := α) (radius := radius) ho hu hv F (not_le.1 le)
  --> row : ∀ {α : Type} (F : ℕ → ℕ → ℕ → α), Z.ofRow F (synth_row Z.sector o u v z) = (Z.blockAt o radius).ofCell (F (Z.task o)) u v z
  --> ⊢ (long)
  obtain ⟨listed, own, -⟩ := row_spec ho hu hv (not_le.1 le)
  --> listed : synth_row Z.sector o u v z < Z.rows
  --> own : synth_row_name Z.sector (synth_row Z.sector o u v z) 0 = Z.task o  ⊢ (long)
  simp only [waveWord_eq listed (congrArg _ (own ▸ (two_digits ho _).2)) H.isTask.family_lt line e,
    code_fields line e, row, synth_rescale, sea_signed, Nat.mul_add_mod, Nat.mod_mod,
    Nat.mul_add_div two_pos, Nat.mod_div_self, add_zero]
  -- The checker skips a row that has no terms.
  refine ite_eq_right_iff.2 fun none => ?_
  --> none : Z.lengths (synth_row Z.sector o u v z) = 0  ⊢ (long)
  rw [← row (Row.radial · _), radial_eq_nil none]
  --> ⊢ synth_nil = if synth_at_ends (Z.task o) = 0 then synth_nil else synth_round ((Z.blockAt o radius).ofCell (Row.divisor (Z.task o)) u v z * if synth_cell_sign (synth_at_ends (Z.task o)) u v % 2 = 0 then synth_nil else 4294967296 - synth_nil) ((Z.blockAt o radius).ofCell (Row.divisor (Z.task o)) u v z * 2147483648) ((Z.blockAt o radius).unit u v)
  simp [synth_nil, synth_round_self _ TaskBlock.unit_pos]

end

/-- What we trim and round away is the same at all distances. -/
theorem sharedError_eq (ends : synth_at_ends (Z.task o) = Z.ends) (radius : ℕ) :
    Z.sharedError o = synth_task_error Z.job (Z.task o) (synth_family o) +
      synth_worth (Z.task o) * ∑ v ∈ range (synth_steps (Z.task o)),
        ((Z.blockAt o radius).trimming v + (Z.blockAt o radius).rounding v) := by
  refine congrArg (_ + _ * ·) (sum_congr rfl fun v hv => ?_)
  --> v : ℕ;  hv : v ∈ range (synth_steps (Z.task o))  ⊢ (long)
  rw [mem_range] at hv
  --> hv : v < synth_steps (Z.task o)  ⊢ (long)
  have row {u z} (hu : u ∈ range _) (hz : z ∈ range _) :=
    ofRow_row (radius := radius) ho (mem_range.1 hu) hv Row.square (mem_range.1 hz)
  --> row : ∀ {u z : ℕ}, u ∈ range (4 * synth_fours (Z.task o)) → z ∈ range ((Z.blockAt o radius).cells u v) → Z.ofRow Row.square (synth_row Z.sector o u v z) = (Z.blockAt o radius).ofCell (Row.square (Z.task o)) u v z
  --> ⊢ (long)
  simp +contextual only [TaskBlock.trimming, TaskBlock.rounding, ← ends, row,
    fun u hu => @row u 0 hu (mem_range.2 (Nat.succ_pos _)),
    fun u (hu : u ∈ range _) => unit_eq (radius := radius) ho (mem_range.1 hu) hv ends]

/-- A twin of the coefficients knows its two indices, its order and its overlap. -/
theorem slot_eq {m a : ℕ} (hv : v < synth_steps (Z.task o)) (hm : m ≤ v) (ha : a < 2)
    (hx : x < synth_fours (Z.task o)) :
    synth_slot Z.sector (synth_order_line Z.sector o v m a + x) =
      2 * (2 * x) + a + 256 * (v + 256 * (m + 256 * o)) := by
  have half : m / 2 < v / 2 + 1 := by omega
  have place : _ < synth_depth 2 (Z.task o) := stair_lt half hv
  --> place : synth_stair v + m / 2 < synth_depth 2 (Z.task o)
  have digits := strand_index (σ := 2 * synth_stair v + m) (count := 2 * synth_depth 2 (Z.task o))
    (by omega) ha (Nat.mul_lt_mul_of_pos_left hx two_pos)
  simp only [← mul_add, Nat.mul_div_cancel_left _ two_pos] at digits
  --> digits : synth_line (synth_fours (Z.task o)) (2 * synth_stair v + m) a + x < synth_line (synth_fours (Z.task o)) (2 * synth_depth 2 (Z.task o)) 0 ∧ synth_strand (synth_fours (Z.task o)) (2 * (synth_line (synth_fours (Z.task o)) (2 * synth_stair v + m) a + x)) = 2 * synth_stair v + m ∧ synth_index (synth_fours (Z.task o)) (2 * (synth_line (synth_fours (Z.task o)) (2 * synth_stair v + m) a + x)) = 2 * (2 * x) + a
  rw [synth_order_line, add_assoc]
  --> ⊢ synth_slot Z.sector (synth_start 2 Z.sector o + (synth_line (synth_fours (synth_task Z.sector o)) (2 * synth_stair v + m) a + x)) = …
  simp only [synth_slot, Nat.add_sub_cancel_left, digits.2, Nat.mul_add_div two_pos,
    owner_eq (Z := Z) (shelf := 2) ho (digits.1.trans_eq (by rw [synth_line]; /-> ⊢ (2 * (2 * synth_depth 2 (Z.task o)) + 0) * synth_fours (Z.task o) = 4 * synth_fours (Z.task o) * synth_depth 2 (Z.task o) -/ ring)),
    synth_step_eq half]

end Jellium.Sharp.Synth.Zone

end

end Jellium.Upper.Sharp.Synthesis.Zone

section Jellium.Upper.Sharp.Synthesis.GridBlock

/-!
# The tables of one block

These are the inner tables of `over_block`, under the same names. They list all overlaps in turn,
and for each one they hold what `TaskBlock.lean`, `Spectrum.lean` and `Azimuth.lean` describe.

The checker decides for itself how many indices and orders to keep. We needn't prove anything about
that choice, since the `error` counts the masses that it drops. Here `o` is the number of an
overlap, `i` and `j` are the two tilts, and `k` is an azimuth in the first half of their ring.

## Main statements

* `GridBlock.Computes.stands`: the error of the twin at a node.
* `GridBlock.Computes.massLe`: a bound on the twins of a whole ring.
-/

open Real Finset Numerics Jellium.Math Jellium.Sharp.Sea

noncomputable section

namespace Jellium.Sharp.Synth

/-- A block of the grid, with the zone whose tables it uses. -/
structure GridBlock extends Zone where (block : ℕ)

namespace GridBlock

variable (S : GridBlock)

/-- The number of the block's distance among the radii. -/
abbrev radius : ℕ := grid_distance S.job S.block

/-- The block's two rules for the tilts. -/
abbrev rule : ℕ → ℕ := grid_rule S.job S.block

/-- The set of harmonics for either tilt. -/
abbrev set (side : ℕ) : ℕ := 2 * S.rule side + S.ends

/-- The twins of all cells, which are the radial integrals. -/
def byWave : ℕ → ℕ := twins (S.cellWord (synth_first_line S.radius * synth_width))

/-- The mass of a stack. -/
def stackMass (o u v : ℕ) : ℕ :=
  letI stack := synth_place 1 S.sector o u v
  S.unit stack * (∑ x ∈ range ((synth_cells S.ends u v + 1) / 2),
    synth_twin_mass (S.byWave (synth_first_cell S.sector stack + x)) + 2)

/-- The mass of the stacks whose index `u` is one of the four from `4 * f` on. -/
def firstMass (o f : ℕ) : ℕ :=
  if f < synth_fours (S.task o) then
    ∑ u ∈ range 4, ∑ v ∈ range (synth_steps (S.task o)), S.stackMass o (4 * f + u) v else 0

/-- How many of `N` items we keep, if dropping all from number `i` on would cost `rest i`. -/
def needed (o N : ℕ) (rest : ℕ → ℕ) : ℕ :=
  ∑ i ∈ range N, if 2 ^ synth_slack S.job (S.block / 4) o < rest i then 1 else 0

/-- We keep the indices `u` below four times this number. -/
def fours (o : ℕ) : ℕ :=
  S.needed o (min (synth_fours (S.task o)) (synth_set_fours (S.set 0)))
    fun f => ∑ x ∈ range (synth_fours (S.task o) - f), S.firstMass o (f + x)

/-- The mass of the stacks with the index `v`, and with an index `u` that we keep. -/
def secondMass (o v : ℕ) : ℕ :=
  if v < synth_steps (S.task o) then ∑ u ∈ range (4 * S.fours o), S.stackMass o u v else 0

/-- The number of indices `v` that we keep. -/
def steps (o : ℕ) : ℕ :=
  S.needed o (min (synth_steps (S.task o)) (4 * synth_set_fours (S.set 1)))
    fun v => ∑ x ∈ range (synth_steps (S.task o) - v), S.secondMass o (v + x)

/-- The mass that remains. -/
def keptMass (o : ℕ) : ℕ := ∑ v ∈ range (S.steps o), S.secondMass o v

/-- The scale on which `keptMass` fits into a word. -/
def scale (o : ℕ) : ℕ := S.keptMass o / 2000000000 + 1

/-- The word for one coefficient. -/
def orderWord (o u v m : ℕ) : ℕ :=
  letI stack := synth_place 1 S.sector o u v
  letI count := (synth_cells S.ends u v + 1) / 2
  letI total := dot (fun n => S.byWave (synth_first_cell S.sector stack + n)) (fun n =>
    synth_gaunt (synth_gaunt_start m (synth_degree S.ends u) (synth_degree S.ends v) + n)) count
  if m < synth_cells S.ends u v then synth_order_word count total (S.unit stack) (S.scale o)
  else synth_nil

/-- The words for the coefficients, in a strand for each index `v` and order. They are lifted for
Winograd's trick. -/
def byOrder (p : ℕ) : ℕ :=
  letI byte := synth_byte (synth_slot S.sector p)
  letI o := synth_above (synth_slot S.sector p) 3
  letI word (step) := S.orderWord o (byte 0 + step) (byte 1) (byte 2)
  if byte 1 < S.steps o ∧ byte 0 < 4 * S.fours o then
    synth_lift synth_coarse (synth_twin (word 0) (word 2)) else 0

/-- The mass of an order. -/
def orderMass (o m : ℕ) : ℕ :=
  ∑ v ∈ range (S.steps o - m), ∑ a ∈ range 2, ∑ x ∈ range (S.fours o),
    synth_twin_mass
      (synth_lower synth_coarse (S.byOrder (synth_order_line S.sector o (m + v) m a + x)))

/-- The number of orders that we keep. -/
def orders (o : ℕ) : ℕ :=
  S.needed o (min (S.steps o) (min (synth_set_orders (S.set 0)) (synth_set_orders (S.set 1))))
    fun m => S.scale o * ∑ x ∈ range (S.steps o - m), S.orderMass o (m + x)

/-- The gain from our scale to the range of the task. -/
def gain (o : ℕ) : ℕ := synth_gain (S.task o) (S.scale o)

/-- The distance of the twins from the true overlap. -/
def error (o : ℕ) : ℝ :=
  S.sharedError o + synth_ripple_error (S.task o) (synth_family o) S.radius +
    synth_block_error (S.task o) (S.fours o) (S.steps o) (S.orders o) (S.scale o) (S.gain o)
      (∑ f ∈ range (synth_fours (S.task o)), S.firstMass o f - S.keptMass o)
      (∑ m ∈ range (S.steps o - S.orders o), S.orderMass o (S.orders o + m))

/-- Where the twins of an overlap begin, after the first sum or the second. -/
def stageStart (stage o : ℕ) : ℕ :=
  ∑ e ∈ range o, if stage = 0 then S.orders e * S.steps e else 2 * S.orders e

/-- The overlap to which twin `p` belongs, after the first sum or the second. -/
def stageOwner (stage p : ℕ) : ℕ :=
  ∑ o ∈ range synth_overlaps, if S.stageStart stage (o + 1) ≤ p then 1 else 0

/-- The recipes for the first sum, by the order, the index `v` and the lane. -/
def firstRecipe (q : ℕ) : ℕ :=
  let o := S.stageOwner 0 (q / 2)
  let m := (q / 2 - S.stageStart 0 o) / S.steps o
  let v := (q / 2 - S.stageStart 0 o) % S.steps o
  if m ≤ v then synth_line_recipe (synth_order_line S.sector o v m ((v + q) % 2))
    (synth_set_fours (S.set 0)) m ((v + q) % 2) (S.fours o)
  else 0

/-- The recipes for the second sum, by the parity of `v` and the order. -/
def secondRecipe (p : ℕ) : ℕ :=
  let o := S.stageOwner 1 p
  let m := (p - S.stageStart 1 o) % S.orders o
  synth_list_recipe (S.stageStart 0 o + m * S.steps o) (synth_set_fours (S.set 1)) m
    ((p - S.stageStart 1 o) / S.orders o) (S.steps o)

/-- The recipes for the third sum, by the parities of the order and of `v`. -/
def thirdRecipe (p : ℕ) : ℕ :=
  synth_list_recipe (S.stageStart 1 (p / 4) + p % 2 * S.orders (p / 4))
    synth_order_fours 0 (p / 2 % 2) (S.orders (p / 4))

/-- The results of the first sum, at the first tilt `i`. -/
def tilted (i : ℕ) : ℕ → ℕ :=
  twins fun q => followLine S.byOrder (synth_tilt_start (S.set 0) i) (S.firstRecipe q)

/-- The results of the second sum, on the ring with the tilts `i` and `j`. -/
def bowed (i j p : ℕ) : ℕ :=
  follow (S.tilted i) synth_tilt (synth_tilt_start (S.set 1) j) (S.secondRecipe p)

/-- The mass of overlap `o` on the ring with the tilts `i` and `j`. -/
def ringMass (i j o : ℕ) : ℕ := listsMass (S.bowed i j) o (S.gain o) (S.stageStart 1 o) (S.orders o)

/-- The four parts of each overlap, at the azimuth `k`. -/
def part (i j k p : ℕ) : ℕ :=
  if synth_count (S.thirdRecipe p) = 0 then synth_no_part else
    synth_part (S.gain (p / 4)) <| follow (S.bowed i j) synth_twiddle
      (synth_twiddle_start (grid_turns S.job S.block i j) k) (S.thirdRecipe p)

/-- The twin of overlap `o`. If `t` is 1, it is for the supplementary azimuth, and if `s` is 1, for
the reversed second dipole. -/
def twin (i j k t o s : ℕ) : ℕ :=
  synth_mix s t (S.part i j k (4 * o)) (S.part i j k (4 * o + 1))
    (S.part i j k (4 * o + 2)) (S.part i j k (4 * o + 3))

/-- What these tables hold for overlap `o`. -/
abbrev spectrum (o : ℕ) : Spectrum :=
  ⟨S.ends, S.fours o, S.steps o, S.orders o, (S.blockAt o S.radius).orderWord (S.scale o)⟩

/-- The tables are large enough for overlap `o`. -/
structure Computes (o : ℕ) : Prop where
  sound : (S.blockAt o S.radius).IsSound
  lt : o < synth_overlaps
  ends : synth_at_ends (S.task o) = S.ends
  rule : ∀ side < 2, S.rule side < grid_rules

variable {S} {o u v m x i j k a s t : ℕ}

theorem gain_lt : S.gain o < 2 ^ 30 := (digits_spec 30 0 _).1

namespace Computes

variable (H : S.Computes o)
include H

/-- The sizes of an overlap fit into those of its task and of its two sets of harmonics. -/
theorem sizes :
    S.fours o ≤ min (synth_fours (S.task o)) (synth_set_fours (S.set 0)) ∧
    S.steps o ≤ min (synth_steps (S.task o)) (4 * synth_set_fours (S.set 1)) ∧
    S.orders o ≤ min (S.steps o) (min (synth_set_orders (S.set 0)) (synth_set_orders (S.set 1))) ∧
    synth_steps (S.task o) ≤ synth_short ∧ synth_short < 256 ∧ S.ends < 2 ∧
    synth_set_fours (S.set 0) ≤ 64 ∧ synth_set_fours (S.set 1) ≤ 64 := by
  have ends : S.ends < 2 := by rw [← H.ends, synth_at_ends]; /-> ⊢ min (synth_ripples (S.task o)) 1 < 2 -/ omega
  have sets (side hs) := H.sound.checks.sets (S.set side) (by have := H.rule side hs; /-> side : ℕ;  hs : side < 2;  this : S.rule side < grid_rules  ⊢ S.set side < 2 * grid_rules -/ grind)
  --> sets : ∀ side < 2, synth_set_fours (S.set side) ≤ 64
  exact ⟨count_le, count_le, count_le, H.sound.short, le_add_self.trans_lt H.sound.checks.waves,
    ends, sets 0 two_pos, sets 1 one_lt_two⟩

section

variable (hu : u < 4 * synth_fours (S.task o)) (hv : v < synth_steps (S.task o))
include hu hv

/-- The first table of a block holds the cells of each stack. -/
theorem byWave_eq (hx : x < (synth_cells S.ends u v + 1) / 2) :
    S.byWave (synth_first_cell S.sector (synth_place 1 S.sector o u v) + x) =
      twins ((S.blockAt o S.radius).cellWord u v) x := by
  have := synth_cells_le S.ends u v
  --> this : synth_cells S.ends u v ≤ v + 1
  simp (disch := omega) only [byWave, twins, mul_add, add_assoc,
    Zone.cellWord_eq H.lt hu hv H.ends H.sound]

theorem stackMass_eq : S.stackMass o u v = (S.blockAt o S.radius).mass u v := by
  rw [stackMass, Zone.unit_eq (radius := S.radius) H.lt hu hv H.ends,
    sum_congr rfl fun x hx => by rw [H.byWave_eq hu hv (mem_range.1 hx)], ← H.ends, TaskBlock.mass]

theorem orderWord_eq (hm : m ≤ v) : S.orderWord o u v m = (S.spectrum o).words u v m := by
  have := And.intro (synth_cells_le S.ends u v) H.sizes.2.2.2.1
  --> this : synth_cells S.ends u v ≤ v + 1 ∧ synth_steps (S.task o) ≤ synth_short
  rw [orderWord, Zone.unit_eq (radius := S.radius) H.lt hu hv H.ends,
    dot_congr (fun _ => H.byWave_eq hu hv) fun _ _ => synth_gaunt_eq (by omega)
      (H.ends ▸ (H.sound.degrees_lt hu hv).1) (by rw [synth_gaunt_size]; omega), ← H.ends]
  simp only [TaskBlock.orderWord, TaskBlock.total]

end

theorem keptMass_eq : S.keptMass o = (S.blockAt o S.radius).massBelow (S.fours o) (S.steps o) :=
  have := H.sizes
  sum_congr rfl fun v _ =>
    (ite_eq_left (by grind)).trans (sum_congr rfl fun u _ => H.stackMass_eq (by grind) (by grind))

theorem sum_firstMass :
    ∑ f ∈ range (synth_fours (S.task o)), S.firstMass o f =
      (S.blockAt o S.radius).massBelow (synth_fours (S.task o)) (synth_steps (S.task o)) := by
  rw [TaskBlock.massBelow, sum_comm, sum_range_blocks]
  --> ⊢ … = ∑ x ∈ range (synth_fours (S.task o)), ∑ a ∈ range 4, ∑ x_1 ∈ range (synth_steps (S.task o)), (S.blockAt o S.radius).mass (4 * x + a) x_1
  exact sum_congr rfl fun f hf => (ite_eq_left (mem_range.1 hf)).trans (sum_congr rfl fun u _ =>
    sum_congr rfl fun v hv => H.stackMass_eq (by grind) (mem_range.1 hv))

theorem isPart : (S.blockAt o S.radius).IsPart (S.spectrum o) (S.scale o) :=
  ⟨H.ends.symm, rfl, H.sizes.1.trans (min_le_left ..), H.sizes.2.1.trans (min_le_left ..),
    H.sizes.2.2.1.trans (min_le_left ..), H.keptMass_eq.ge.trans_lt (by rw [scale]; /-> ⊢ S.keptMass o < 2000000000 * (S.keptMass o / 2000000000 + 1) -/ omega)⟩

/-- The second table of a block holds the spectrum. -/
theorem byOrder_eq (hm : m ≤ v) (hv : v < S.steps o) (ha : a < 2) (hx : x < S.fours o) :
    S.byOrder (synth_order_line S.sector o v m a + x) =
      synth_lift synth_coarse (twins (fun n => (S.spectrum o).words (2 * n + a) v m) x) := by
  have bytes {u} (h : u < 256 ∧ v < 256) :
      letI code := u + 256 * (v + 256 * (m + 256 * o))
      synth_byte code 0 = u ∧ synth_byte code 1 = v ∧ synth_byte code 2 = m ∧
      synth_above code 3 = o := by
    simp only [synth_byte, synth_above]; /-> ⊢ … / 256 ^ 0 % 256 = u ∧ … / 256 ^ 1 % 256 = v ∧ … / 256 ^ 2 % 256 = m ∧ … / 256 ^ 3 = o -/ and_intros <;> omega
  have := H.sizes
  --> this : S.fours o ≤ min (synth_fours (S.task o)) (synth_set_fours (S.set 0)) ∧ S.steps o ≤ min (synth_steps (S.task o)) (4 * synth_set_fours (S.set 1)) ∧ S.orders o ≤ min (S.steps o) (min (synth_set_orders (S.set 0)) (synth_set_orders (S.set 1))) ∧ synth_steps (S.task o) ≤ synth_short ∧ synth_short < 256 ∧ S.ends < 2 ∧ synth_set_fours (S.set 0) ≤ 64 ∧ synth_set_fours (S.set 1) ≤ 64
  simp only [byOrder, Zone.slot_eq (Z := S.toZone) (x := x) H.lt (by omega) hm ha (by omega),
    bytes (u := 2 * (2 * x) + a) (by omega)]
  --> ⊢ (if v < S.steps o ∧ 2 * (2 * x) + a < 4 * S.fours o then synth_lift synth_coarse (synth_twin (S.orderWord o (2 * (2 * x) + a + 0) v m) (S.orderWord o (2 * (2 * x) + a + 2) v m)) else 0) = synth_lift synth_coarse (twins (fun n => (S.blockAt o S.radius).orderWord (S.scale o) (2 * n + a) v m) x)
  rw [ite_eq_left (by omega), H.orderWord_eq (by omega) (by omega) hm,
    H.orderWord_eq (by omega) (by omega) hm, twins]
  --> ⊢ synth_lift synth_coarse (synth_twin ((S.spectrum o).words (2 * (2 * x) + a + 0) v m) ((S.spectrum o).words (2 * (2 * x) + a + 2) v m)) = synth_lift synth_coarse (synth_twin ((S.blockAt o S.radius).orderWord (S.scale o) (2 * (2 * x) + a) v m) ((S.blockAt o S.radius).orderWord (S.scale o) (2 * (2 * x + 1) + a) v m))
  ring_nf

/-- The checker's mass of an order is that of the spectrum. -/
theorem orderMass_eq : S.orderMass o m = (S.spectrum o).orderMass m := by
  simp only [orderMass, Spectrum.orderMass, Nat.cast_sum, sum_range_strand, sum_range_pairs]
  refine sum_congr rfl fun v hv => sum_congr rfl fun a ha => sum_congr rfl fun x hx => ?_
  --> v : ℕ;  hv : v ∈ range (S.steps o - m);  a : ℕ;  ha : a ∈ range 2;  x : ℕ;  hx : x ∈ range (S.fours o)
  --> ⊢ ↑(synth_twin_mass (synth_lower synth_coarse (S.byOrder (synth_order_line S.sector o (m + v) m a + x)))) = |bits ((S.blockAt o S.radius).orderWord (S.scale o) (2 * (2 * x) + a) (m + v) m)| + |bits ((S.blockAt o S.radius).orderWord (S.scale o) (2 * (2 * x + 1) + a) (m + v) m)|
  rw [mem_range] at hv ha hx
  --> hv : v < S.steps o - m;  ha : a < 2;  hx : x < S.fours o
  have hv : m + v < S.steps o := by omega
  rw [H.byOrder_eq le_self_add hv ha hx, synth_lower, synth_lift, Nat.add_sub_cancel, twins,
    cast_twin_mass ((H.sound.fits H.isPart).words _ (by dsimp only; omega) _ hv m).lt]

variable (hi : i < grid_tilts (S.rule 0))
include hi

/-- The table for a tilt holds the first of the three sums. -/
theorem tilted_eq (hm : m < S.orders o) (hv : v < S.steps o) (le : m ≤ v) :
    S.tilted i (S.stageStart 0 o + m * S.steps o + v) =
      (S.spectrum o).tilted (grid_height (S.rule 0) i) m v := by
  have := H.sizes
  --> this : S.fours o ≤ min (synth_fours (S.task o)) (synth_set_fours (S.set 0)) ∧ S.steps o ≤ min (synth_steps (S.task o)) (4 * synth_set_fours (S.set 1)) ∧ S.orders o ≤ min (S.steps o) (min (synth_set_orders (S.set 0)) (synth_set_orders (S.set 1))) ∧ synth_steps (S.task o) ≤ synth_short ∧ synth_short < 256 ∧ S.ends < 2 ∧ synth_set_fours (S.set 0) ≤ 64 ∧ synth_set_fours (S.set 1) ≤ 64
  have strand : HasStrand (S.rule 0) S.ends i m (4 * S.fours o) := by
    refine ⟨H.rule 0 two_pos, ?_, ?_, ?_, ?_⟩ <;> grind
  have line (a : ℕ) := strand.followLine_eq (a := a % 2)
    (fun _ => H.byOrder_eq le hv (a.mod_lt two_pos)) (by grind)
  --> line : ∀ (a : ℕ), followLine S.byOrder (synth_tilt_start (2 * S.rule 0 + S.ends) i) (synth_line_recipe (synth_order_line S.sector o v m (a % 2)) (synth_set_fours (2 * S.rule 0 + S.ends)) m (a % 2) (S.fours o)) = lineSum (fun n => (S.spectrum o).words (2 * n + a % 2) v m) (fun n => synth_harmonic m (synth_degree S.ends (2 * n + a % 2)) (grid_height (S.rule 0) i)) (m / 4) (S.fours o)
  have lanes (p) : 2 * p / 2 = p ∧ (2 * p + 1) / 2 = p ∧ (v + 2 * p) % 2 = v % 2 ∧
      (v + (2 * p + 1)) % 2 = (v + 1) % 2 := by omega
  simp only [tilted, twins, firstRecipe, lanes, add_assoc, stageOwner, Nat.add_sub_cancel_left,
    count_ended (stageStart.eq_1 S 0) H.lt.le (two_digits_lt hm hv), two_digits hv, le, ite_true]
  --> ⊢ synth_twin (followLine S.byOrder (synth_tilt_start (S.set 0) i) (synth_line_recipe (synth_order_line S.sector o v m (v % 2)) (synth_set_fours (S.set 0)) m (v % 2) (S.fours o))) (followLine S.byOrder (synth_tilt_start (S.set 0) i) (synth_line_recipe (synth_order_line S.sector o v m ((v + 1) % 2)) (synth_set_fours (S.set 0)) m ((v + 1) % 2) (S.fours o))) = …
  exact congrArg₂ _ (line v) (line (v + 1))

variable (hj : j < grid_tilts (S.rule 1))
include hj

/-- The table for a ring holds the second of the three sums. -/
theorem bowed_eq (b : ℕ) (hb : b < 2) (m : ℕ) (hm : m < S.orders o) :
    S.bowed i j (S.stageStart 1 o + b * S.orders o + m) =
      (S.spectrum o).bowed (grid_height (S.rule 0) i) (grid_height (S.rule 1) j) b m := by
  have := H.sizes
  --> this : S.fours o ≤ min (synth_fours (S.task o)) (synth_set_fours (S.set 0)) ∧ S.steps o ≤ min (synth_steps (S.task o)) (4 * synth_set_fours (S.set 1)) ∧ S.orders o ≤ min (S.steps o) (min (synth_set_orders (S.set 0)) (synth_set_orders (S.set 1))) ∧ synth_steps (S.task o) ≤ synth_short ∧ synth_short < 256 ∧ S.ends < 2 ∧ synth_set_fours (S.set 0) ≤ 64 ∧ synth_set_fours (S.set 1) ≤ 64
  have strand : HasStrand (S.rule 1) S.ends j m (S.steps o) := by
    refine ⟨H.rule 1 one_lt_two, ?_, ?_, ?_, ?_⟩ <;> grind
  simp only [bowed, secondRecipe, add_assoc, stageOwner, Nat.add_sub_cancel_left, two_digits hm,
    count_ended (stageStart.eq_1 S 1) H.lt.le (two_digits_lt hb hm)]
  --> ⊢ follow (S.tilted i) synth_tilt (synth_tilt_start (S.set 1) j) (synth_list_recipe (S.stageStart 0 o + m * S.steps o) (synth_set_fours (S.set 1)) m b (S.steps o)) = …
  exact strand.stores.follow_eq (fun _ => H.tilted_eq hi hm) (by grind)

variable (hk : 2 * k < grid_turns S.job S.block i j)
include hk

/-- The parts of a node are the third sums, scaled to the range of the task. -/
theorem twin_eq :
    S.twin i j k t o s =
      ringTwin ((S.spectrum o).bowed (grid_height (S.rule 0) i) (grid_height (S.rule 1) j))
        (S.orders o) (S.gain o) (midNode (π / grid_turns S.job S.block i j) k) s t := by
  have := H.sizes
  --> this : S.fours o ≤ min (synth_fours (S.task o)) (synth_set_fours (S.set 0)) ∧ S.steps o ≤ min (synth_steps (S.task o)) (4 * synth_set_fours (S.set 1)) ∧ S.orders o ≤ min (S.steps o) (min (synth_set_orders (S.set 0)) (synth_set_orders (S.set 1))) ∧ synth_steps (S.task o) ≤ synth_short ∧ synth_short < 256 ∧ S.ends < 2 ∧ synth_set_fours (S.set 0) ≤ 64 ∧ synth_set_fours (S.set 1) ≤ 64
  have sums (c b) (h : c < 2 ∧ b < 2) := (stores_twiddle hk (by omega)).follow_eq (a := c)
    (fun m hm _ => H.bowed_eq hi hj b h.2 m hm) (by rw [synth_order_fours]; /-> c b : ℕ;  h : c < 2 ∧ b < 2  ⊢ S.orders o ≤ 256 ∧ c < 2 ∧ 0 < 256 ∧ (synth_short + 3) / 4 ≤ 64 -/ omega)
  -- The checker skips a part that has no terms.
  --> sums : ∀ (c b : ℕ), c < 2 ∧ b < 2 → follow (S.bowed i j) synth_twiddle (synth_twiddle_start (grid_turns S.job S.block i j) k) (synth_list_recipe (S.stageStart 1 o + b * S.orders o) synth_order_fours 0 c (S.orders o)) = listSum ((S.spectrum o).bowed (grid_height (S.rule 0) i) (grid_height (S.rule 1) j) b) (fun m => cos (↑m * midNode (π / ↑(grid_turns S.job S.block i j)) k)) 0 c (S.orders o)
  have skip (p) := (part.eq_1 S i j k p).trans <| ite_eq_right_iff.2 fun none => by
    --> p : ℕ;  none : synth_count (S.thirdRecipe p) = 0
    --> ⊢ synth_no_part = synth_part (S.gain (p / 4)) (follow (S.bowed i j) synth_twiddle (synth_twiddle_start (grid_turns S.job S.block i j) k) (S.thirdRecipe p))
    have := S.gain_lt (o := p / 4)
    --> this : S.gain (p / 4) < 2 ^ 30
    simp [follow, readBack, byCases_eq, none, twinSum, synth_total, synth_part, synth_no_part,
      synth_twin, sea_half]
    --> ⊢ 2305843009750564864 = (2147483648 * S.gain (p / 4) + 2147483648 * (1073741825 - S.gain (p / 4))) / 4294967296 + 4294967296 * ((2147483648 * S.gain (p / 4) + 2147483648 * (1073741825 - S.gain (p / 4))) / 4294967296)
    omega
  --> skip : ∀ (p : ℕ), S.part i j k p = synth_part (S.gain (p / 4)) (follow (S.bowed i j) synth_twiddle (synth_twiddle_start (grid_turns S.job S.block i j) k) (S.thirdRecipe p))
  have digits (q) : (4 * o + q) / 4 = o + q / 4 ∧ (4 * o + q) % 2 = q % 2 ∧
      (4 * o + q) / 2 % 2 = q / 2 % 2 := by omega
  rw [twin, ← add_zero (4 * o)]
  --> ⊢ synth_mix s t (S.part i j k (4 * o + 0)) (S.part i j k (4 * o + 0 + 1)) (S.part i j k (4 * o + 0 + 2)) (S.part i j k (4 * o + 0 + 3)) = …
  simp (disch := omega) only [ringTwin, ← sums, skip, thirdRecipe, add_assoc, digits]
  simp

variable (hx : grid_height (S.rule 0) i ∈ Set.Icc (-1) 1)
  (hy : grid_height (S.rule 1) j ∈ Set.Icc (-1) 1) (ht : t < 2)
include hx hy ht

/-- The mass of a ring bounds all its twins. -/
theorem massLe :
    (∀ s < 2, S.twin i j k t o s < 2 ^ 64) ∧
    MassLe o (fun s => 2 ^ 31 * twinValue (S.twin i j k t o s)) (S.ringMass i j o) := by
  have small := (H.sound.fits H.isPart).moduli_le hx hy
  --> small : moduli ((S.spectrum o).bowed (grid_height (S.rule 0) i) (grid_height (S.rule 1) j)) (S.spectrum o).orders ≤ 202e7
  simp only [H.twin_eq hi hj hk, ← twinBits_eq]
  --> ⊢ (∀ s < 2, ringTwin ((S.spectrum o).bowed (grid_height (S.rule 0) i) (grid_height (S.rule 1) j)) (S.orders o) (S.gain o) (midNode (π / ↑(grid_turns S.job S.block i j)) k) s t < 2 ^ 64) ∧ MassLe o (fun s => twinBits (ringTwin ((S.spectrum o).bowed (grid_height (S.rule 0) i) (grid_height (S.rule 1) j)) (S.orders o) (S.gain o) (midNode (π / ↑(grid_turns S.job S.block i j)) k) s t)) ↑(S.ringMass i j o)
  exact ⟨fun s hs => (isTwin_ringTwin small hs ht gain_lt le_rfl (cos_add_nat_mul_pi ..)).lt,
    massLe_ringTwin small (H.bowed_eq hi hj) ht gain_lt⟩

/-- **The twins are close to what the stacks give.** -/
theorem stands (hs : s < 2) {φ : ℝ} {Z : ℂ}
    (hφ : cos φ = (-1) ^ t * cos (midNode (π / grid_turns S.job S.block i j) k))
    (gives : (S.blockAt o S.radius).Gives s (grid_height (S.rule 0) i)
      (grid_height (S.rule 1) j) φ Z) :
    Stands (S.task o) (S.twin i j k t o s) Z
      (S.error o - synth_task_error S.job (S.task o) (synth_family o)) := by
  obtain ⟨-, -, worth, span, -⟩ : IsTask (S.task o) _ := H.sound.isTask
  --> worth : 0 < synth_worth (S.task o);  span : 0 < synth_range (S.task o)
  have fits := H.sound.fits H.isPart
  --> fits : (S.spectrum o).Fits fun u v => ↑((S.blockAt o S.radius).mass u v) / ↑(S.scale o) + 1 / 2
  obtain ⟨lt, azimuth⟩ := isTwin_ringTwin (fits.moduli_le hx hy) hs ht (S.gain_lt (o := o))
    (g := synth_true_gain (S.task o) (S.scale o)) (by rw [synth_true_gain]; positivity) hφ
  --> lt : ringTwin ((S.spectrum o).bowed (grid_height (S.rule 0) i) (grid_height (S.rule 1) j)) (S.spectrum o).orders (S.gain o) (midNode (π / ↑(grid_turns S.job S.block i j)) k) s t < 2 ^ 64
  rw [twinBits_eq] at azimuth
  -- The errors of the cells, of the parts that we drop, and of the two tilts have the same unit.
  have sums := norm_sub_le_of_le
    (norm_add_le_of_le (H.sound.norm_sub_coeffs_le (s := s) (φ := φ) hx hy)
      (H.sound.norm_coeffs_sub_le (s := s) (φ := φ) H.isPart hx hy))
    (norm_mul_le_of_le (Complex.norm_natCast (S.scale o)).le
      (fits.norm_cosines_sub_le (φ := φ) hx hy s))
  -- To these we add the errors of the rows, and those of the last sum with its gain.
  have all := norm_sub_le_of_le
    (norm_add_le_of_le gives (norm_mul_le_of_le (Complex.norm_of_nonneg worth.le).le sums))
    (norm_mul_le_of_le
      (Complex.norm_of_nonneg (r := synth_range (S.task o) / 2 ^ 31) (by positivity)).le azimuth)
  rw [H.twin_eq hi hj hk]
  --> ⊢ Stands (S.task o) (ringTwin ((S.spectrum o).bowed (grid_height (S.rule 0) i) (grid_height (S.rule 1) j)) (S.orders o) (S.gain o) (midNode (π / ↑(grid_turns S.job S.block i j)) k) s t) Z …
  refine ⟨lt, le_of_eq_of_le (congrArg _ ?_) (all.trans ?_)⟩
  · have := Complex.ofReal_ne_zero.2 span.ne'
    --> this : ↑(synth_range (S.task o)) ≠ 0  ⊢ (long)
    push_cast [synth_true_gain, Complex.real_smul]
    field
  · grw [error, synth_block_error, cast_tsub, ← le_max_left, H.sum_firstMass, H.keptMass_eq,
      Zone.sharedError_eq H.lt H.ends S.radius, sum_add_distrib]
    generalize |(_ : ℝ)| = slip
    --> slip : ℝ  ⊢ (long)
    push_cast [H.orderMass_eq, synth_true_gain]
    exact le_of_eq (by field)

end Computes

end Jellium.Sharp.Synth.GridBlock

end

end Jellium.Upper.Sharp.Synthesis.GridBlock

section Jellium.Upper.Sharp.Synthesis.Middle

/-!
# The overlaps between the middles

In the main grid we expand each dipole about its middle, and the plane wave for their distance
points up. Two partial waves of the dipoles see only finitely many of its degrees, and those are the
cells of their stack. So nothing is lost but what we trim from the rows. The second axis appears
reversed, because an overlap takes its two functions at opposite wave vectors.

## Main statement

* `IsSound.gives_middle`: the stacks give the overlap of the fits.
-/

open Real Finset Numerics Jellium.Math Jellium.Sharp.Sea

namespace Jellium.Sharp.Synth.TaskBlock

variable {B : TaskBlock} {s u v : ℕ} {x y φ : ℝ} (middles : B.ends = 0) (hs : s < 2)
  (hx : x ∈ Set.Icc (-1) 1) (hy : y ∈ Set.Icc (-1) 1)
include middles hs hx hy

/-- A stack is the plane wave between two partial waves. -/
theorem stackSum_middle (R : ℕ → ℕ → ℕ → ℝ) :
    indexPhase s u v * B.stackSum R x y φ u v =
      0.8 * ∑ j ∈ range (synth_nodes B.f),
        R u v j * triple (axialWave (synth_number B.f j * grid_radius B.radius)) (zonal u ·)
          (zonal v ·) Dir.up (toDir hx 0) (-signedDir s (toDir hy φ) : Dir) := by
  have sign (P f a b) (m : Dir) : triple P f (zonal v ·) a b (-signedDir s m : Dir) =
      (-1) ^ v * ((-1) ^ (s * v) * triple P f (zonal v ·) a b m) := by
    rw [coe_neg_sphere, triple_neg]; /-> ⊢ (-1) ^ v * triple P f (fun x => ↑(zonal v x)) a b ↑(signedDir s m) = … -/ interval_cases s <;> simp [signedDir, triple_neg]
  have cells (q) := (triple_eq_sum Dir.up (toDir hx 0) (toDir hy φ) (continuous_axialWave (x := q))
    (u + v).lt_add_one).trans (sum_mul_tripolar _ _ _ (by omega))
  --> cells : ∀ (q : ℝ), triple (axialWave q) (fun x => ↑(zonal u x)) (fun x => ↑(zonal v x)) ↑Dir.up ↑(toDir hx 0) ↑(toDir hy φ) = ∑ z ∈ range (min u v + 1), (∫ (c : ℝ), axialWave q c * ↑(zonal (u + v - 2 * z) c) ∂heightMeasure) * tripolar (u + v - 2 * z) u v ↑Dir.up ↑(toDir hx 0) ↑(toDir hy φ)
  simp only [sign, cells, integral_axialWave_mul, stackSum, cellSum, ofCell, degree,
    TaskBlock.cells, middles, synth_cells, synth_degree, synth_cell_first, synth_cell_second,
    synth_cell_wave, synth_cell_sign, ite_true, mul_sum, sum_mul, Complex.ofReal_sum]
  refine sum_comm.trans (sum_congr rfl fun j _ => sum_congr rfl fun z hz => ?_)
  --> j : ℕ;  x✝ : j ∈ range (synth_nodes B.f);  z : ℕ;  hz : z ∈ range (min u v + 1)
  --> ⊢ indexPhase s u v * ↑((-1) ^ 0 * (R u v j * wave (u + v - 2 * z) …) * cellAngular u v z x y φ) = 0.8 * (↑(R u v j) * ((-1) ^ v * ((-1) ^ (s * v) * (Complex.I ^ ((u + v - 2 * z) % 2) * ↑(wave (u + v - 2 * z) (synth_number B.f j * grid_radius B.radius)) * tripolar (u + v - 2 * z) u v ↑Dir.up ↑(toDir hx 0) ↑(toDir hy φ)))))
  rw [mem_range_succ_iff] at hz
  --> hz : z ≤ min u v
  push_cast [cellAngular_eq hx hy hz, show (u + v - 2 * z) % 2 = (u + v) % 2 by omega, indexPhase,
    toDir]
  --> ⊢ Complex.I ^ ((u + v) % 2) * (-1) ^ (s * v) * ((-1) ^ 0 * (↑(R u v j) * …) * (0.8 * (-1) ^ v * tripolar (u + v - 2 * z) u v (↑Dir.up) (direction x 0) (direction y φ))) = 0.8 * (↑(R u v j) * ((-1) ^ v * ((-1) ^ (s * v) * (Complex.I ^ ((u + v) % 2) * ↑(wave (u + v - 2 * z) (synth_number B.f j * grid_radius B.radius)) * tripolar (u + v - 2 * z) u v (↑Dir.up) (direction x 0) (direction y φ)))))
  ring

/-- **The stacks give the overlap of the fits.** -/
theorem IsSound.gives_middle (H : B.IsSound) :
    B.Gives s x y φ <| taskSum B.task B.f fitSum fitSum
      (grid_radius B.radius) Dir.up (toDir hx 0) (-signedDir s (toDir hy φ) : Dir) := by
  refine gives_of_near ?_ fun v _ => ?_ <;> simp only [overStacks, stackSum_middle middles hs hx hy,
    ← mul_sum, sum_comm (t := range (synth_nodes _))]
  · rw [synth_ripple_error, ite_eq_left middles, norm_le_zero_iff, sub_eq_zero,
      mul_div_cancel_left₀ _ (by norm_num)]
    --> ⊢ taskSum B.task B.f fitSum fitSum (grid_radius B.radius) ↑Dir.up ↑(toDir hx 0) ↑(-signedDir s (toDir hy φ)) = ∑ y_1 ∈ range (synth_nodes B.f), ∑ x_1 ∈ range (synth_steps B.task), ∑ x_2 ∈ range (4 * synth_fours B.task), ↑(Row.value B.task x_2 x_1 y_1) * triple (axialWave (synth_number B.f y_1 * grid_radius B.radius)) (fun x => ↑(zonal x_2 x)) (fun x => ↑(zonal x_1 x)) ↑Dir.up ↑(toDir hx 0) ↑(-signedDir s (toDir hy φ))
    simp only [Row.value, Complex.ofReal_sum, sum_mul, sum_comm (t := range (synth_factors _))]
    refine sum_congr rfl fun c hc => sum_congr rfl fun j _ => ?_
    --> c : ℕ;  hc : c ∈ range (synth_factors B.task);  j : ℕ;  x✝ : j ∈ range (synth_nodes B.f)  ⊢ (long)
    have degrees (side hs) := (H.isTask.alike c (mem_range.1 hc) side hs).2.2
    --> degrees : ∀ side < 2, synth_degrees (synth_fit B.task c side) = synth_task_degrees B.task side
    --> ⊢ (long)
    rw [fitSum,
      zonalSum_of_le (K := 4 * synth_fours B.task) (fun _ h => by simp [fit_wave_eq_zero h])
        (by rw [degrees 0 two_pos, synth_fours, ← ends, middles]; /-> ⊢ synth_task_degrees B.task 0 ≤ 4 * ((synth_task_degrees B.task 0 + 3) / 4) -/ omega),
      fitSum, degrees 1 one_lt_two, triple_zonalSum _ _ _ continuous_axialWave, synth_steps,
      ite_eq_left middles]
    simp only [Complex.ofReal_mul]
  -- The first degrees are orthogonal, so what we trim from their rows adds in squares.
  --> v : ℕ;  x✝ : v < synth_steps B.task
  --> ⊢ ‖0.8 * ∑ y_1 ∈ range (synth_nodes B.f), ∑ x_1 ∈ range (4 * synth_fours B.task), ↑(Row.lost B.task B.f x_1 v y_1) * triple (axialWave (synth_number B.f y_1 * grid_radius B.radius)) (fun x => ↑(zonal x_1 x)) (fun x => ↑(zonal v x)) ↑Dir.up ↑(toDir hx 0) ↑(-signedDir s (toDir hy φ))‖ ≤ 0.8 * synth_worth B.task * B.trimming v
  simp only [trimming, ofCell, middles, synth_cell_first, synth_cell_second, ite_true]
  --> ⊢ … ≤ 0.8 * synth_worth B.task * (0.8 * ∑ x ∈ range 4, √(∑ x_1 ∈ range (4 * synth_fours B.task), Row.square B.task x_1 v x))
  rw [mul_left_comm]
  --> ⊢ … ≤ 0.8 * (0.8 * synth_worth B.task * …)
  refine norm_mul_le_of_le (by norm_num) <|
    (Row.sum_sqrt_le H.checks H.isTask _).trans' <| norm_sum_le_of_le _ fun j _ => ?_
  --> j : ℕ;  x✝ : j ∈ range (synth_nodes B.f)
  --> ⊢ ‖∑ x_1 ∈ range (4 * synth_fours B.task), ↑(Row.lost B.task B.f x_1 v j) * triple (axialWave (synth_number B.f j * grid_radius B.radius)) (fun x => ↑(zonal x_1 x)) (fun x => ↑(zonal v x)) ↑Dir.up ↑(toDir hx 0) ↑(-signedDir s (toDir hy φ))‖ ≤ √(∑ l ∈ range (4 * synth_fours B.task), Row.lost B.task B.f l v j ^ 2)
  rw [← triple_sum _ _ _ _ (Row.lost B.task B.f · v j) (zonal · ·)]
  --> ⊢ ‖triple … (fun x => ∑ i ∈ range (4 * synth_fours B.task), ↑(Row.lost B.task B.f i v j) * ↑(zonal i x)) (fun x => ↑(zonal v x)) ↑Dir.up ↑(toDir hx 0) ↑(-signedDir s (toDir hy φ))‖ ≤ …
  exact (norm_triple_le (fun c _ => (norm_axialWave c).le) (normLe_real _ _)
    (normLe_zonal v) _ _ _).trans_eq (by simp)

end Jellium.Sharp.Synth.TaskBlock

end Jellium.Upper.Sharp.Synthesis.Middle

section Jellium.Upper.Sharp.Synthesis.Main

/-!
# The overlaps at all nodes of the grid

Three steps lead from an overlap to its twin. We replace the integral over the wave number by a sum,
then the sources by their fits, and then we sum their partial waves in fixed point.

A node is given by its job and block, its two tilts `i` and `j`, and an azimuth `k` in the first
half of their ring. The flag `t` takes the supplementary azimuth instead, and `s` reverses the
second dipole.

## Main statements

* `SynthChecks.middle` and `SynthChecks.ball`: the overlaps of tables, in a grid about the middles
  and in one about two ends.
* `SynthChecks.energy`: overlap 0, which is the smooth part of the Coulomb energy.
-/

open MeasureTheory Real Finset Numerics Jellium.Math Jellium.Kick Jellium.Dipoles Jellium.Sharp.Sea
open scoped Shortcuts RealInnerProductSpace

noncomputable section

namespace Jellium.Sharp.Synth

/-- A block of a job, with its own zone. -/
abbrev gridBlock (job block : ℕ) : GridBlock := ⟨⟨job, synth_zone job block⟩, block⟩

/-- The assertions of `Tasks.py`, and those that it builds on. -/
structure SynthChecks : Prop extends BandChecks where
  gauss : ∀ q < sea_rules, IsGauss q
  panels : ∀ c < 2 * synth_sheets, synth_panel_rule c < sea_rules ∧ 0 < synth_panel_eta c
  /-- Our rules can integrate each source that is a table. -/
  tables : ∀ fit < synth_fits,
    synth_fit_family fit = 2 ∨ Suits (synth_fit_family fit) (synth_source fit)
  /-- A fit about an end has two degrees for each complex partial wave, and a rule with which to
  test it. -/
  ends : ∀ fit < synth_fits,
    synth_end fit = 0 ∨ synth_degrees fit % 2 = 0 ∧ synth_polar_rule (synth_polar fit) < sea_rules
  tasks : ∀ job < grid_jobs, ∀ zone < synth_cuts job + 1, ∀ o < synth_overlaps,
    letI task := synth_task (synth_sector job zone) o
    synth_fits_match task (synth_family o) = 1 ∧ synth_has_room task = 1 ∧
    synth_serves job o task = 1
  overlaps_pos : 0 < synth_overlaps
  family_zero : synth_family 0 = 2
  /-- Between the middles, overlap 0 has the products that make up the energy of the sources, one
  for each part. -/
  charges : ∀ job < grid_jobs, grid_at_ends job ≠ 0 ∨
    synth_factors (synth_task job 0) = brake_parts ∧
    ∀ c < brake_parts, ∀ side < 2,
      synth_source (synth_fit (synth_task job 0) c side) = grid_shell job side ∧
      synth_kind (synth_fit (synth_task job 0) c side) = 2 * c + side
  shells : ∀ job < grid_jobs, ∀ side < 2, grid_shell job side < shell_count
  tilts : ∀ q < grid_rules, ∀ i < grid_tilts q, |grid_height q i| ≤ 1 ∧ 0 ≤ grid_share q i
  /-- Each block is within the reach of our rules, and its radius has all the partial waves that its
  tasks need. -/
  blocks : ∀ job < grid_jobs, ∀ block < grid_blocks job,
    grid_distance job block < grid_radii ∧ (∀ side < 2, grid_rule job block side < grid_rules) ∧
    synth_farthest job block ≤ synth_reach ∧ 0 ≤ grid_weight job block ∧
    ∀ o < synth_overlaps,
      synth_task_waves ((gridBlock job block).task o) ≤ synth_radius_waves (grid_distance job block)

/-- The `task` of some zone computes the same overlap `o` as that of the job's first zone, though
with its own fits. This is what `synth_serves` tests. -/
structure Serves (job o task : ℕ) : Prop where
  ends : synth_at_ends task = grid_at_ends job
  range : synth_range task = synth_range (synth_task job o)
  size : synth_bound task (synth_family o) 0 0 + synth_task_error job task (synth_family o) ≤
    4 * synth_range task
  factors : synth_factors task = synth_factors (synth_task job o)
  fits : ∀ c < synth_factors task, ∀ side < 2,
    letI fit := synth_fit task c side
    fit < synth_fits ∧
    synth_end fit = (if grid_at_ends job = 0 then 0 else grid_shell job side + 1) ∧
    synth_source fit = synth_source (synth_fit (synth_task job o) c side) ∧
    synth_kind fit = synth_kind (synth_fit (synth_task job o) c side)

/-- The grid has a ring with these numbers. -/
structure IsRing (job block i j : ℕ) : Prop where
  job_lt : job < grid_jobs
  block_lt : block < grid_blocks job
  outer : i < grid_tilts (grid_rule job block 0)
  inner : j < grid_tilts (grid_rule job block 1)

/-- The twin `x` stands for the value `z` of overlap `o`, up to the error of its block. However
large that is, `z` is at most four times the range. -/
def Delivers (job block o x : ℕ) (z : ℂ) : Prop :=
  Stands (synth_task job o) x z ((gridBlock job block).error o) ∧
  ‖z‖ ≤ 4 * synth_range (synth_task job o)

variable {job block o i j k s t task f : ℕ} {z : ℂ} {φ : ℝ} {g h : RigidMotion}

theorem synth_zone_lt (job block : ℕ) : synth_zone job block < synth_cuts job + 1 :=
  Nat.lt_succ_of_le count_le

/-- The distance may be part of the direction. -/
theorem taskSum_smul (F G : ℕ → ℕ → ℝ → ℂ) (r : ℝ) (a n m : Space) :
    taskSum task f F G 1 (r • a) n m = taskSum task f F G r a n m := by
  simp [taskSum, triple, axialWave, inner_smul_right, mul_assoc]

namespace SynthChecks

local notation "𝐒" => gridBlock job block

variable (H : SynthChecks) (R : IsRing job block i j)
include H R

theorem outer_mem : grid_height (grid_rule job block 0) i ∈ Set.Icc (-1) 1 :=
  abs_le.1 (H.tilts _ ((H.blocks _ R.job_lt _ R.block_lt).2.1 0 two_pos) _ R.outer).1

theorem inner_mem : grid_height (grid_rule job block 1) j ∈ Set.Icc (-1) 1 :=
  abs_le.1 (H.tilts _ ((H.blocks _ R.job_lt _ R.block_lt).2.1 1 one_lt_two) _ R.inner).1

theorem abs_radius :
    |grid_radius (grid_distance job block)| = grid_radius (grid_distance job block) :=
  abs_of_pos (H.radii _ (H.blocks _ R.job_lt _ R.block_lt).1).1

theorem radius_le (middles : grid_at_ends job = 0) :
    |grid_radius (grid_distance job block)| ≤ synth_reach := by
  simpa [synth_farthest, middles, H.abs_radius R] using (H.blocks _ R.job_lt _ R.block_lt).2.2.1

theorem serves (ho : o < synth_overlaps) : Serves job o ((𝐒).task o) :=
  let ⟨ends, range, size, factors, fits⟩ :=
    one_ne_zero.ite_eq_left_iff.1 (H.tasks _ R.job_lt _ (synth_zone_lt job block) o ho).2.2
  ⟨ends, range, size, factors, fits⟩

/-- The assertions leave room for each overlap. -/
theorem computes (ho : o < synth_overlaps) : (𝐒).Computes o := by
  obtain ⟨radius, rules, -, -, waves⟩ := H.blocks _ R.job_lt _ R.block_lt
  --> radius : grid_distance job block < grid_radii
  --> rules : ∀ side < 2, grid_rule job block side < grid_rules
  --> waves : ∀ o < synth_overlaps, synth_task_waves (𝐒.task o) ≤ synth_radius_waves (grid_distance job block)
  obtain ⟨fits, room, -⟩ := H.tasks _ R.job_lt _ (synth_zone_lt job block) o ho
  --> fits : synth_fits_match (synth_task (synth_sector job (synth_zone job block)) o) (synth_family o) = 1
  --> room : synth_has_room (synth_task (synth_sector job (synth_zone job block)) o) = 1
  obtain ⟨fours, long, short, -⟩ := one_ne_zero.ite_eq_left_iff.1 room
  --> fours : synth_fours (synth_task (synth_sector job (synth_zone job block)) o) ≤ 64
  --> long : synth_degree (synth_at_ends (synth_task (synth_sector job (synth_zone job block)) o)) (4 * synth_fours (synth_task (synth_sector job (synth_zone job block)) o)) ≤ synth_long
  --> short : synth_steps (synth_task (synth_sector job (synth_zone job block)) o) ≤ synth_short
  exact ⟨⟨H.toBandChecks, by_contra fun no => zero_ne_one ((ite_eq_right no).symm.trans fits),
      radius, fours, long, short, waves o ho⟩,
    ho, (H.serves R ho).ends, rules⟩

theorem family_eq (ho : o < synth_overlaps) {c : ℕ} (hc : c < synth_factors ((𝐒).task o)) (side : ℕ)
    (hs : side < 2) : synth_fit_family (synth_fit ((𝐒).task o) c side) = synth_family o :=
  ((H.computes R ho).sound.isTask.alike c hc side hs).1

/-- In a ball, all fits are about the ends that meet. -/
theorem isBall (ends : grid_at_ends job ≠ 0) (ho : o < synth_overlaps) :
    End.IsBall ((𝐒).blockAt o (𝐒).radius) (grid_shell job) := by
  obtain ⟨-, -, -, ripples, degrees⟩ :=
    one_ne_zero.ite_eq_left_iff.1 (H.tasks _ R.job_lt _ (synth_zone_lt job block) o ho).2.1
  --> ripples : synth_ripples (synth_task (synth_sector job (synth_zone job block)) o) ≤ 32
  --> degrees : synth_task_degrees (synth_task (synth_sector job (synth_zone job block)) o) 0 + synth_task_degrees (synth_task (synth_sector job (synth_zone job block)) o) 1 ≤ 1024
  refine ⟨(H.computes R ho).sound,
    le_antisymm (min_le_right ..) (Nat.pos_of_ne_zero ((H.serves R ho).ends.trans_ne ends)),
    ripples, degrees, fun c hc side hs => ?_⟩
  --> c : ℕ;  hc : c < synth_factors (𝐒.blockAt o 𝐒.radius).task;  side : ℕ;  hs : side < 2
  --> ⊢ synth_end (synth_fit (𝐒.blockAt o 𝐒.radius).task c side) = grid_shell job side + 1 ∧ synth_degrees (synth_fit (𝐒.blockAt o 𝐒.radius).task c side) % 2 = 0 ∧ IsGauss (synth_polar_rule (synth_polar (synth_fit (𝐒.blockAt o 𝐒.radius).task c side)))
  obtain ⟨lt, shell, -⟩ := (H.serves R ho).fits c hc side hs
  --> lt : synth_fit (𝐒.task o) c side < synth_fits
  --> shell : synth_end (synth_fit (𝐒.task o) c side) = if grid_at_ends job = 0 then 0 else grid_shell job side + 1
  rw [ite_eq_right ends] at shell
  --> shell : synth_end (synth_fit (𝐒.task o) c side) = grid_shell job side + 1
  exact ⟨shell, ((H.ends _ lt).resolve_left (by omega)).imp_right (H.gauss _)⟩

/-- An overlap of tables, as a sum over the nodes. -/
theorem norm_overlap_sub_le (ho : o < synth_overlaps) (hf : synth_family o < 2) {r n m : Space}
    (hn : ‖n‖ = 1) (hm : ‖m‖ = 1) (hg : Places g r n) (hh : Places h 0 m) (hr : ‖r‖ ≤ synth_reach) :
    ‖taskOverlap (synth_task job o) g h -
        taskSum ((𝐒).task o) (synth_family o) sourceSum sourceSum 1 r n (-m)‖ ≤
      synth_sum_error job ((𝐒).task o) (synth_family o) := by
  simp only [synth_sum_error, hf, ite_true, taskOverlap, taskSum, ← (H.serves R ho).factors,
    ← sum_sub_distrib, ← pairing_eq_inner, mul_one]
  refine norm_sum_le_of_le _ fun c hc => ?_
  --> c : ℕ;  hc : c ∈ range (synth_factors ({ job := job, zone := synth_zone job block }.task o))
  --> ⊢ (long)
  have family := H.family_eq R ho (mem_range.1 hc)
  --> family : ∀ side < 2, synth_fit_family (synth_fit (𝐒.task o) c side) = synth_family o  ⊢ (long)
  have fits := (H.serves R ho).fits c (mem_range.1 hc)
  --> fits : ∀ side < 2, synth_fit (𝐒.task o) c side < synth_fits ∧ (synth_end (synth_fit (𝐒.task o) c side) = if grid_at_ends job = 0 then 0 else grid_shell job side + 1) ∧ synth_source (synth_fit (𝐒.task o) c side) = synth_source (synth_fit (synth_task job o) c side) ∧ synth_kind (synth_fit (𝐒.task o) c side) = synth_kind (synth_fit (synth_task job o) c side)
  --> ⊢ (long)
  have suits (side hs) := (family side hs ▸ H.tables _ (fits side hs).1).resolve_left hf.ne
  --> suits : ∀ side < 2, Suits (synth_family o) (synth_source (synth_fit (𝐒.task o) c side))  ⊢ (long)
  have same (side hs) := congrArg₂ sourceVec (fits side hs).2.2.1 (fits side hs).2.2.2
  --> same : ∀ side < 2, sourceVec (synth_source (synth_fit (𝐒.task o) c side)) (synth_kind (synth_fit (𝐒.task o) c side)) = sourceVec (synth_source (synth_fit (synth_task job o) c side)) (synth_kind (synth_fit (synth_task job o) c side))
  --> ⊢ (long)
  rw [fitVec, fitVec, ← same 0 two_pos, ← same 1 one_lt_two]
  exact HasRules.norm_pairing_sub_le (n := ⟨n, by simpa⟩) (m := ⟨m, by simpa⟩)
    (fun c hc => (H.panels c hc).imp_left (H.gauss _)) hf (family 0 two_pos) (family 1 one_lt_two)
    (suits 0 two_pos) (suits 1 one_lt_two) hg hh hr

/-- The table of the energy in `Quadrature/Table.lean` is the sum over the wave numbers for overlap
0. -/
theorem field_eq (F : Grid.HasFans) (middles : grid_at_ends job = 0) (r : ℝ) (n m : Space) :
    (Grid.shellTable (grid_shell job 0) (grid_shell job 1)).field
        (Grid.degrees (grid_shell job 0) (grid_shell job 1)) r n m =
      taskSum ((𝐒).task 0) 2 sourceSum sourceSum r Dir.up n (-m) := by
  obtain ⟨parts, kinds⟩ := (H.charges job R.job_lt).neg_resolve_left middles
  --> parts : synth_factors (synth_task job 0) = brake_parts
  --> kinds : ∀ c < brake_parts, ∀ side < 2, synth_source (synth_fit (synth_task job 0) c side) = grid_shell job side ∧ synth_kind (synth_fit (synth_task job 0) c side) = 2 * c + side
  rw [← (H.serves R H.overlaps_pos).factors] at parts
  --> parts : synth_factors (𝐒.task 0) = brake_parts
  rw [taskSum, parts, sum_comm, Grid.WaveTable.field, Grid.rayField]
  refine sum_congr rfl fun j (hn : j ∈ range move_count) => ?_
  --> R : IsRing job block i j✝;  hn : j ∈ range move_count
  --> ⊢ ∫ (ω : Dir), ….amplitude … n m j ↑ω * Complex.exp (-↑r * Complex.I * ↑⟪midNode (2 * (Grid.shellTable (grid_shell job 0) (grid_shell job 1)).δ) j • ↑ω, ↑Dir.up⟫) ∂𝕊 = ∑ x ∈ range brake_parts, triple (axialWave (synth_number 2 j * r)) (sourceSum (synth_fit (𝐒.task 0) x 0) j) (sourceSum (synth_fit (𝐒.task 0) x 1) j) (↑Dir.up) n (-m)
  rw [mem_range] at hn
  --> hn : j < move_count
  have source (c) (hc : c < brake_parts) (side) (hs : side < 2) (x) :
      sourceSum (synth_fit ((𝐒).task 0) c side) j x =
        √(2 / π * move_step) * zonalSum (grid_degrees (grid_shell job side))
          (synth_charge_wave (grid_shell job side) (2 * c + side) j ·) x := by
    simp [sourceSum, sourceWave, kinds c hc side hs, H.family_zero, synth_source_degrees,
      (H.serves R H.overlaps_pos).fits c (parts ▸ hc) side hs,
      H.family_eq R H.overlaps_pos (parts ▸ hc) side hs, synth_source_wave, synth_root, synth_nodes,
      hn.not_ge, zonalSum, mul_sum, mul_assoc]
  obtain ⟨root, e, square⟩ : ∃ root, √(2 / π * move_step) = root ∧ 2 / π * move_step = root ^ 2 :=
    ⟨_, rfl, (sq_sqrt (by have := F.blur.step_pos; positivity)).symm⟩
  unfold triple
  --> ⊢ … = ∑ x ∈ range brake_parts, ∫ (ω : Dir), axialWave (synth_number 2 j * r) ⟪↑ω, ↑Dir.up⟫ * (sourceSum (synth_fit (𝐒.task 0) x 0) j ⟪↑ω, n⟫ * sourceSum (synth_fit (𝐒.task 0) x 1) j ⟪↑ω, -m⟫) ∂𝕊
  rw [← integral_finsetSum _ fun _ _ => integrable_dir]
  --> ⊢ … = ∫ (a : Dir), ∑ i ∈ range brake_parts, axialWave (synth_number 2 j * r) ⟪↑a, ↑Dir.up⟫ * (sourceSum (synth_fit (𝐒.task 0) i 0) j ⟪↑a, n⟫ * sourceSum (synth_fit (𝐒.task 0) i 1) j ⟪↑a, -m⟫) ∂𝕊
  congr! 2 with ω
  --> ω : Dir
  --> ⊢ … = ∑ i ∈ range brake_parts, axialWave (synth_number 2 j * r) ⟪↑ω, ↑Dir.up⟫ * (sourceSum (synth_fit (𝐒.task 0) i 0) j ⟪↑ω, n⟫ * sourceSum (synth_fit (𝐒.task 0) i 1) j ⟪↑ω, -m⟫)
  rw [Grid.amplitude_shellTable, sum_comm, sum_mul]
  --> ⊢ ∑ i ∈ range brake_parts, (∑ x ∈ range brake_parts, ↑(grid_link j x i) * (Grid.wavePart (grid_shell job 0) j x ⟪↑ω, n⟫ * Grid.wavePart (grid_shell job 1) j i (-⟪↑ω, m⟫))) * … = …
  refine sum_congr rfl fun c hc => ?_
  --> c : ℕ;  hc : c ∈ range brake_parts
  --> ⊢ (∑ x ∈ range brake_parts, ↑(grid_link j x c) * (… * Grid.wavePart (grid_shell job 1) j c (-⟪↑ω, m⟫))) * … = … * (sourceSum (synth_fit (𝐒.task 0) c 0) j ⟪↑ω, n⟫ * sourceSum (synth_fit (𝐒.task 0) c 1) j ⟪↑ω, -m⟫)
  simp only [source c (mem_range.1 hc), e, Nat.reduceLT]
  --> ⊢ … = … * (↑root * zonalSum (grid_degrees (grid_shell job 0)) (fun x => ↑(synth_charge_wave (grid_shell job 0) (2 * c + 0) j x)) ⟪↑ω, n⟫ * (↑root * zonalSum (grid_degrees (grid_shell job 1)) (fun x => ↑(synth_charge_wave (grid_shell job 1) (2 * c + 1) j x)) ⟪↑ω, -m⟫))
  simp [grid_link, square, Grid.wavePart, zonalSum, synth_charge_wave, Nat.mul_add_div, axialWave,
    synth_number, synth_nodes, hn.not_ge, move_number, hn, sharp_mid_eq, inner_smul_left]
  simp only [mul_sum, sum_mul, Grid.sum_parts]
  congr! 3; /-> a✝² : x✝² ∈ range (grid_degrees (grid_shell job 1));  a✝¹ : x✝¹ ∈ range (grid_degrees (grid_shell job 0));  a✝ : x✝ ∈ range brake_parts  ⊢ (long) -/ ring_nf

variable (hk : 2 * k < grid_turns job block i j) (hs : s < 2) (ht : t < 2)
  (hφ : cos φ = (-1) ^ t * cos (midNode (π / grid_turns job block i j) k))
include hk hs ht hφ

local notation "𝐫" => grid_radius (grid_distance job block)
local notation "𝐱" => grid_height (grid_rule job block 0) i
local notation "𝐲" => grid_height (grid_rule job block 1) j

/-- The errors of the three steps add up. The hypothesis `near` is for the sum over the wave
numbers, `hF` and `hG` are for the fits, and `gives` is for their partial waves. -/
theorem delivers (ho : o < synth_overlaps) {F F' G G' : ℕ → ℕ → ℝ → ℂ} {a n m : Dir}
    (hF : AreFitted ((𝐒).task o) (synth_family o) 0 F F')
    (hG : AreFitted ((𝐒).task o) (synth_family o) 1 G G')
    (gives : ((𝐒).blockAt o (𝐒).radius).Gives s 𝐱 𝐲 φ
      (taskSum ((𝐒).task o) (synth_family o) F' G' 𝐫 a n m))
    (near : ‖z - taskSum ((𝐒).task o) (synth_family o) F G 𝐫 a n m‖ ≤
      synth_sum_error job ((𝐒).task o) (synth_family o)) :
    Delivers job block o ((𝐒).twin i j k t o s) z := by
  have twin := (H.computes R ho).stands R.outer R.inner hk (H.outer_mem R)
    (H.inner_mem R) ht hs hφ gives
  --> twin : Stands (𝐒.task o) (𝐒.twin i j k t o s) (taskSum (𝐒.task o) (synth_family o) F' G' 𝐫 ↑a ↑n ↑m) (𝐒.error o - synth_task_error 𝐒.job (𝐒.task o) (synth_family o))
  have fitted : _ ≤ synth_task_error job ((𝐒).task o) (synth_family o) :=
    (norm_sub_le_norm_sub_add_norm_sub ..).trans
      (add_le_add near (norm_taskSum_sub_le hF hG 𝐫 a n m))
  --> fitted : ‖z - taskSum (𝐒.task o) (synth_family o) F' G' 𝐫 ↑a ↑n ↑m‖ ≤ synth_task_error job (𝐒.task o) (synth_family o)
  refine ⟨⟨twin.lt, ?_⟩, ?_⟩ <;> rw [← (H.serves R ho).range]
  --> ⊢ ‖z - ↑(synth_range (𝐒.task o)) * twinValue (𝐒.twin i j k t o s)‖ ≤ 𝐒.error o
  · simpa using norm_add_le_of_le fitted twin.near
  --> ⊢ ‖z‖ ≤ 4 * synth_range (𝐒.task o)
  · linarith [(norm_sub_norm_le ..).trans fitted, norm_taskSum_le hF hG 𝐫 a n m,
      (H.serves R ho).size]

/-- **The overlaps at a node of a ball.** The second dipole's axis has the sign `(-1) ^ s`. -/
theorem ball (ends : grid_at_ends job ≠ 0) (ho : o < synth_overlaps) (hf : synth_family o < 2)
    (hg : Places g (𝐫 • direction 𝐲 φ - (shell_length (grid_shell job 0) / 2) • Dir.up +
      (shell_length (grid_shell job 1) / 2) • direction 𝐱 0) Dir.up)
    (hh : Places h 0 ((-1 : ℝ) ^ s • direction 𝐱 0)) :
    Delivers job block o ((𝐒).twin i j k t o s) (taskOverlap (synth_task job o) g h) := by
  have B := H.isBall R ends ho
  --> B : End.IsBall (𝐒.blockAt o 𝐒.radius) (grid_shell job)
  refine H.delivers R hk hs ht hφ ho (B.areFitted two_pos) (B.areFitted_turned s)
    (B.gives hs (H.outer_mem R) (H.inner_mem R)) ?_
  --> ⊢ ‖taskOverlap (synth_task job o) g h - taskSum (𝐒.task o) (synth_family o) shiftedSum (fun x1 x2 => End.turned s (shiftedSum x1 x2)) 𝐫 ↑(toDir ⋯ φ) ↑Dir.up ↑(toDir ⋯ 0)‖ ≤ synth_sum_error job (𝐒.task o) (synth_family o)
  rw [← B.taskSum_shift hs]
  --> ⊢ ‖taskOverlap (synth_task job o) g h - taskSum (𝐒.blockAt o 𝐒.radius).task (𝐒.blockAt o 𝐒.radius).f sourceSum sourceSum 1 (𝐫 • ↑(toDir ⋯ φ) - (shell_length (grid_shell job 0) / 2) • ↑Dir.up + (shell_length (grid_shell job 1) / 2) • ↑(toDir ⋯ 0)) (↑Dir.up) (-((-1) ^ s • ↑(toDir ⋯ 0)))‖ ≤ …
  refine H.norm_overlap_sub_le R ho hf Dir.up.norm (by simp [norm_smul]) hg hh
    (le_trans ?_ (H.blocks _ R.job_lt _ R.block_lt).2.2.1)
  --> ⊢ ‖… + …‖ ≤ synth_farthest job block
  grw [norm_add_le, norm_sub_le]
  --> ⊢ ‖𝐫 • ↑(toDir ⋯ φ)‖ + ‖…‖ + ‖…‖ ≤ synth_farthest job block
  simp [synth_farthest, ends, sum_range_succ, norm_smul, H.abs_radius R, abs_div, add_assoc]

variable (middles : grid_at_ends job = 0)
include middles

/-- The main grid delivers whatever is close to the sum of the sources over the nodes. -/
theorem delivers_middle (ho : o < synth_overlaps)
    (near : ‖z - taskSum ((𝐒).task o) (synth_family o) sourceSum sourceSum 𝐫 Dir.up (direction 𝐱 0)
        (-((-1 : ℝ) ^ s • direction 𝐲 φ))‖ ≤
      synth_sum_error job ((𝐒).task o) (synth_family o)) :
    Delivers job block o ((𝐒).twin i j k t o s) z :=
  have fitted (side hs) : AreFitted ((𝐒).task o) (synth_family o) side sourceSum fitSum :=
    fun c hc => ⟨H.family_eq R ho (mem_range.1 hc) side hs, fun _ => fitted_middle
      (((H.serves R ho).fits c (mem_range.1 hc) side hs).2.1.trans (ite_eq_left middles))⟩
  H.delivers R hk hs ht hφ ho (fitted 0 two_pos) (fitted 1 one_lt_two)
    ((H.computes R ho).sound.gives_middle ((H.serves R ho).ends.trans middles) hs (H.outer_mem R)
      (H.inner_mem R)) near

/-- **The overlaps at a node of the main grid.** -/
theorem middle (ho : o < synth_overlaps) (hf : synth_family o < 2)
    (hg : Places g (𝐫 • Dir.up) (direction 𝐱 0)) (hh : Places h 0 ((-1 : ℝ) ^ s • direction 𝐲 φ)) :
    Delivers job block o ((𝐒).twin i j k t o s) (taskOverlap (synth_task job o) g h) := by
  refine H.delivers_middle R hk hs ht hφ middles ho ?_
  --> ⊢ ‖taskOverlap (synth_task job o) g h - taskSum (𝐒.task o) (synth_family o) sourceSum sourceSum 𝐫 (↑Dir.up) (direction 𝐱 0) (-((-1) ^ s • direction 𝐲 φ))‖ ≤ synth_sum_error job (𝐒.task o) (synth_family o)
  rw [← taskSum_smul]
  --> ⊢ ‖taskOverlap (synth_task job o) g h - taskSum (𝐒.task o) (synth_family o) sourceSum sourceSum 1 (𝐫 • ↑Dir.up) (direction 𝐱 0) (-((-1) ^ s • direction 𝐲 φ))‖ ≤ …
  exact H.norm_overlap_sub_le R ho hf (norm_direction (H.outer_mem R) 0)
    (signedDir s (toDir (H.inner_mem R) φ)).norm hg hh
    ((Dir.up.norm_smul _).trans_le (H.radius_le R middles))

/-- **The energy of the blurred charges** at the same nodes. -/
theorem energy (F : Grid.HasFans) :
    Delivers job block 0 ((𝐒).twin i j k t 0 s) <|
      jobSoft move_blur job (direction 𝐱 0) ((-1 : ℝ) ^ s • direction 𝐲 φ) (𝐫 • Dir.up) := by
  refine H.delivers_middle R hk hs ht hφ middles H.overlaps_pos ?_
  --> ⊢ ‖jobSoft move_blur job (direction 𝐱 0) ((-1) ^ s • direction 𝐲 φ) (𝐫 • ↑Dir.up) - taskSum (𝐒.task 0) (synth_family 0) sourceSum sourceSum 𝐫 (↑Dir.up) (direction 𝐱 0) (-((-1) ^ s • direction 𝐲 φ))‖ ≤ synth_sum_error job (𝐒.task 0) (synth_family 0)
  rw [synth_sum_error, ite_eq_right H.family_zero.not_lt, H.family_zero, ← H.field_eq R F middles]
  --> ⊢ ‖… - (Grid.shellTable (grid_shell job 0) (grid_shell job 1)).field (Grid.degrees (grid_shell job 0) (grid_shell job 1)) (↑𝐫) (direction 𝐱 0) ((-1) ^ s • direction 𝐲 φ)‖ ≤ grid_table_error (grid_shell job 0) (grid_shell job 1) synth_reach
  exact F.norm_sub_field_le (H.shells _ R.job_lt 0 two_pos) (H.shells _ R.job_lt 1 one_lt_two)
    (H.radius_le R middles) (toDir (H.outer_mem R) 0) (signedDir s (toDir (H.inner_mem R) φ))

end SynthChecks

end Jellium.Sharp.Synth

end

end Jellium.Upper.Sharp.Synthesis.Main

/-!
----------------------------------------------------------------------------------------------------
# Chapter 16. The remainder at a node

Fifteen overlaps give its first approximation, and bound what they miss.

* `LeadingOrder.Disc`: Discs in fixed point
* `LeadingOrder.Function`: Functions of discs
* `LeadingOrder.Terms`: The remainder at one node
* `LeadingOrder.Place`: The distances of the ends, in fixed point
* `LeadingOrder.Lookup`: Functions of the distance of two ends
* `LeadingOrder.Overlap`: The first approximations, from tables
* `LeadingOrder.Node`: The computation at one node
* `HigherOrder.Bounce`: Two kicks in one sea
* `HigherOrder.Far`: Bounds for distant dipoles
* `LeadingOrder.Pair`: What the nodes of one job have in common
* `LeadingOrder.Scene`: The bound at one node
* `LeadingOrder.Glance`: A glance at a ring
* `LeadingOrder.Triangle`: Two dipoles of the same length
* `LeadingOrder.Ring`: From the nodes to a job
-/

section Jellium.Upper.Sharp.LeadingOrder.Disc

/-!
# Discs in fixed point

At the nodes of the grid we enclose complex numbers in discs, each of which is given by two natural
numbers. The rules for sums and products have no side conditions: if a centre leaves its range, the
radius becomes huge.

A centre packs two lanes of 32 bits, and a lane `x` stands for `x / 2²⁹ - 4`. The radius, or slip,
has the unit `2⁻³²`. A patch packs a whole small disc into one number. `Words.py` has the
operations.

This folder does the light work that every node needs. `Terms` writes the remainder in terms of
fourteen numbers, and `Overlap` approximates these by overlaps of tables. `Node` and `Scene` follow
the computation at one node, `Glance` bounds many nodes at once, and `Ring` sums over the grid.
-/

open Numerics Jellium.Sharp.Sea
open Complex (I)
open scoped ComplexConjugate

noncomputable section

namespace Jellium.Sharp.LeadingOrder

/-- The complex number that a word stands for. -/
def centre (x : ℕ) : ℂ := ⟨light_re x / 2 ^ 29 - 4, light_im x / 2 ^ 29 - 4⟩

/-- The disc with the centre `x` and the slip `e` contains `z`. -/
structure Disc (x e : ℕ) (z : ℂ) : Prop where
  le : ‖z - centre x‖ ≤ e / 2 ^ 32

/-- The disc with the centre `x` and the slip `e` contains `z`, unless a lane of `x` has
saturated. -/
abbrev Raw (x e : ℕ) (z : ℂ) : Prop := Disc x (light_guard x e) z

/-- The patch `p` contains `z`. -/
abbrev Patch (p : ℕ) (z : ℂ) : Prop := Disc (light_patch_centre p) (light_patch_slip p) z

/-- The lane `a` is the number `t`, rounded to within `δ` units, unless it has underflowed. -/
def Lane (a : ℕ) (t δ : ℝ) : Prop := 0 < a ∨ -3.9 ≤ t → |a - 2 ^ 29 * (t + 4)| ≤ δ

variable {x y c e f g a b p : ℕ} {z w u : ℂ} {s t δ : ℝ}

theorem lanes_lt (x : ℕ) : light_re x < 2 ^ 32 ∧ light_im x < 2 ^ 32 := by
  unfold light_re light_im; /-> ⊢ x % 4294967296 < 2 ^ 32 ∧ x / 4294967296 % 4294967296 < 2 ^ 32 -/ omega

theorem lanes_eq (ha : a < 2 ^ 32) (hb : b < 2 ^ 32) :
    light_re (a + 0x100000000 * b) = a ∧ light_im (a + 0x100000000 * b) = b := by
  unfold light_re light_im; /-> ⊢ (a + 4294967296 * b) % 4294967296 = a ∧ (a + 4294967296 * b) / 4294967296 % 4294967296 = b -/ omega

theorem lanes_pack (a b : ℕ) :
    light_re (light_pack a b) = min a 0xFFFFFFFF ∧ light_im (light_pack a b) = min b 0xFFFFFFFF :=
  lanes_eq (by omega) (by omega)

theorem norm_le_of_parts (re : |z.re| ≤ δ) (im : |z.im| ≤ δ) : ‖z‖ ≤ 1.42 * δ :=
  (Complex.norm_le_sqrt_two_mul_max z).trans <| by
    --> ⊢ √2 * max |z.re| |z.im| ≤ 1.42 * δ
    gcongr; /-> ⊢ √2 ≤ 1.42 -/ exacts [Real.sqrt_le_iff.2 (by norm_num), max_le re im]

theorem norm_centre_le (x : ℕ) : ‖centre x‖ ≤ 6 := by
  have lane {a : ℕ} (h : a < 2 ^ 32) : |(a / 2 ^ 29 - 4 : ℝ)| ≤ 4 := by
    rify at h; /-> h : ↑a < 2 ^ 32 -/ exact abs_le.2 ⟨by linarith [a.cast_nonneg (α := ℝ)], by linarith⟩
  linarith [norm_le_of_parts (z := centre x) (lane (lanes_lt x).1) (lane (lanes_lt x).2)]

theorem gap_eq (a b : ℕ) : light_gap a b = max a b - min a b := by
  rw [light_gap]; /-> ⊢ (if a < b then b - a else a - b) = max a b - min a b -/ split_ifs <;> omega

theorem cast_gap (a b : ℕ) : (light_gap a b : ℝ) = |(a - b : ℝ)| := by
  simp [gap_eq, max_sub_min_eq_abs']

theorem guard_eq (x e : ℕ) :
    light_guard x e =
      if 0 < light_re x ∧ light_re x < 0xFFFFFFFF ∧ 0 < light_im x ∧ light_im x < 0xFFFFFFFF then e
      else e + 0x400000000000 := rfl

/-- Whatever the guess, one step of Heron's method ends above the root. -/
theorem heron (n : ℕ) (h : 0 < g) : n ≤ ((n / g + g) / 2 + 1) ^ 2 := by
  have mean := four_mul_le_sq_add g (n / g + 1)
  --> mean : 4 * g * (n / g + 1) ≤ (g + (n / g + 1)) ^ 2
  grw [show g + (n / g + 1) ≤ 2 * ((n / g + g) / 2 + 1) by omega] at mean
  --> mean : 4 * g * (n / g + 1) ≤ (2 * ((n / g + g) / 2 + 1)) ^ 2
  linarith [Nat.lt_mul_div_succ n h]

theorem gaps_le_size (x : ℕ) :
    light_gap (light_re x) 0x80000000 ^ 2 + light_gap (light_im x) 0x80000000 ^ 2 ≤
      light_size x ^ 2 := by
  rw [sq, sq]; /-> ⊢ light_gap (light_re x) 2147483648 * light_gap (light_re x) 2147483648 + light_gap (light_im x) 2147483648 * light_gap (light_im x) 2147483648 ≤ light_size x ^ 2 -/ exact heron _ (Nat.succ_pos _)

/-- The size of a word bounds its modulus. -/
theorem norm_centre_le_size (x : ℕ) : ‖centre x‖ ≤ light_size x / 2 ^ 29 := by
  have key := gaps_le_size x
  --> key : light_gap (light_re x) 2147483648 ^ 2 + light_gap (light_im x) 2147483648 ^ 2 ≤ light_size x ^ 2
  rify [cast_gap, sq_abs] at key
  --> key : (↑(light_re x) - 2147483648) ^ 2 + (↑(light_im x) - 2147483648) ^ 2 ≤ ↑(light_size x) ^ 2
  rw [Complex.norm_eq_sqrt_sq_add_sq, Real.sqrt_le_left (by positivity), centre]
  --> ⊢ { re := ↑(light_re x) / 2 ^ 29 - 4, im := ↑(light_im x) / 2 ^ 29 - 4 }.re ^ 2 + { re := ↑(light_re x) / 2 ^ 29 - 4, im := ↑(light_im x) / 2 ^ 29 - 4 }.im ^ 2 ≤ (↑(light_size x) / 2 ^ 29) ^ 2
  linarith

namespace Disc

theorem self (x : ℕ) : Disc x 0 (centre x) := ⟨by simp⟩

theorem zero : Disc light_zero 0 0 :=
  ⟨by norm_num [centre, light_zero, light_re, light_im, Complex.ext_iff]⟩

theorem one : Disc light_one 0 1 :=
  ⟨by norm_num [centre, light_one, light_re, light_im, Complex.ext_iff]⟩

theorem minus_one : Disc light_minus_one 0 (-1) :=
  ⟨by norm_num [centre, light_minus_one, light_re, light_im, Complex.ext_iff]⟩

theorem congr (h : Disc x e z) (eq : z = w) : Disc x e w := eq ▸ h

theorem mono (h : Disc x e z) (le : e ≤ f) : Disc x f z := ⟨h.le.trans (by gcongr)⟩

theorem widen (h : Disc x e z) (near : ‖w - z‖ ≤ f / 2 ^ 32) : Disc x (e + f) w :=
  ⟨by push_cast; /-> ⊢ ‖w - centre x‖ ≤ (↑e + ↑f) / 2 ^ 32 -/ linarith [h.le, norm_sub_le_norm_sub_add_norm_sub w z (centre x)]⟩

theorem shift (h : Disc x e z) (small : ‖w‖ ≤ f / 2 ^ 32) : Disc x (e + f) (z + w) :=
  h.widen (by simpa using small)

theorem raw (h : Disc x e z) : Raw x e z := h.mono (by rw [guard_eq]; /-> ⊢ e ≤ if 0 < light_re x ∧ light_re x < 4294967295 ∧ 0 < light_im x ∧ light_im x < 4294967295 then e else e + 70368744177664 -/ split_ifs <;> omega)

theorem norm_le (h : Disc x e z) : ‖z‖ ≤ light_size x / 2 ^ 29 + e / 2 ^ 32 := by
  grw [norm_le_insert' z (centre x), h.le, norm_centre_le_size]

end Disc

/-! ### Rounding the lanes -/

theorem near_pack (re : Lane a w.re δ) (im : Lane b w.im δ)
    (inside : 0 < a ∧ a < 2 ^ 32 ∧ 0 < b ∧ b < 2 ^ 32) :
    ‖w - centre (light_pack a b)‖ ≤ 1.42 * (δ / 2 ^ 29) := by
  obtain ⟨⟨_, _⟩, _, _⟩ :=
    And.intro (abs_le.1 (re (.inl inside.1))) (abs_le.1 (im (.inl inside.2.2.1)))
  --> left✝¹ : -δ ≤ ↑a - 2 ^ 29 * (w.re + 4);  right✝¹ : ↑a - 2 ^ 29 * (w.re + 4) ≤ δ
  --> left✝ : -δ ≤ ↑b - 2 ^ 29 * (w.im + 4);  right✝ : ↑b - 2 ^ 29 * (w.im + 4) ≤ δ
  rw [centre, (lanes_pack a b).1, (lanes_pack a b).2, min_eq_left (by omega),
    min_eq_left (by omega)]
  --> ⊢ ‖w - { re := ↑a / 2 ^ 29 - 4, im := ↑b / 2 ^ 29 - 4 }‖ ≤ 1.42 * (δ / 2 ^ 29)
  apply norm_le_of_parts <;> simp only [Complex.sub_re, Complex.sub_im, abs_le] <;>
    constructor <;> linarith

/-- Either both lanes are right, or the guard covers any error. -/
theorem raw_pack (w : ℂ) (δ : ℝ) (re : Lane a w.re δ) (im : Lane b w.im δ) (hδ : 0 ≤ δ)
    (size : ‖w‖ ≤ 16000) (near : ‖z - w‖ + 1.42 * (δ / 2 ^ 29) ≤ e / 2 ^ 32) :
    Raw (light_pack a b) e z := by
  constructor
  --> ⊢ ‖z - centre (light_pack a b)‖ ≤ ↑(light_guard (light_pack a b) e) / 2 ^ 32
  grw [norm_sub_le_norm_sub_add_norm_sub z w, guard_eq]
  --> ⊢ ‖z - w‖ + ‖w - centre (light_pack a b)‖ ≤ ↑(if 0 < light_re (light_pack a b) ∧ light_re (light_pack a b) < 4294967295 ∧ 0 < light_im (light_pack a b) ∧ light_im (light_pack a b) < 4294967295 then e else e + 70368744177664) / 2 ^ 32
  split_ifs with h
  --> h : 0 < light_re (light_pack a b) ∧ light_re (light_pack a b) < 4294967295 ∧ 0 < light_im (light_pack a b) ∧ light_im (light_pack a b) < 4294967295
  --> ⊢ ‖z - w‖ + ‖w - centre (light_pack a b)‖ ≤ ↑e / 2 ^ 32
  · grw [near_pack re im (by have := lanes_pack a b; omega), near]
  --> h : ¬(0 < light_re (light_pack a b) ∧ light_re (light_pack a b) < 4294967295 ∧ 0 < light_im (light_pack a b) ∧ light_im (light_pack a b) < 4294967295)
  --> ⊢ ‖z - w‖ + ‖w - centre (light_pack a b)‖ ≤ ↑(e + 70368744177664) / 2 ^ 32
  · grw [norm_sub_le w, size, norm_centre_le]; push_cast; /-> ⊢ ‖z - w‖ + (16000 + 6) ≤ (↑e + 70368744177664) / 2 ^ 32 -/ linarith

theorem lane_sub (h : (a - b : ℝ) = 2 ^ 29 * (t + 4)) : Lane (a - b) t 0 := fun pos => by
  --> ⊢ |↑(a - b) - 2 ^ 29 * (t + 4)| ≤ 0
  have le : b ≤ a := pos.elim (by omega) fun _ => by rify; /-> x✝ : -3.9 ≤ t  ⊢ ↑b ≤ ↑a -/ linarith
  simp [le, h]

/-- A lane that is rounded from a total with 25 more bits. -/
theorem lane_div (h : |(a - b : ℝ) - (2 ^ 54 * (t + 4) + 2 ^ 24)| ≤ 2) :
    Lane ((a - b) / 0x2000000) t 0.51 := fun pos => by
  --> ⊢ |↑((a - b) / 33554432) - 2 ^ 29 * (t + 4)| ≤ 0.51
  have := div_bounds (a - b) (d := 0x2000000) (by simp)
  --> this : ↑33554432 * ↑((a - b) / 33554432) ≤ ↑(a - b) ∧ ↑(a - b) < ↑33554432 * (↑((a - b) / 33554432) + 1)
  have le : b ≤ a := pos.elim (by omega) fun _ => by rify; linarith [abs_le.1 h]
  push_cast [le, abs_le] at this h ⊢
  --> this : 33554432 * ↑((a - b) / 33554432) ≤ ↑a - ↑b ∧ ↑a - ↑b < 33554432 * (↑((a - b) / 33554432) + 1)
  --> h : -2 ≤ ↑a - ↑b - (2 ^ 54 * (t + 4) + 2 ^ 24) ∧ ↑a - ↑b - (2 ^ 54 * (t + 4) + 2 ^ 24) ≤ 2
  --> ⊢ -0.51 ≤ ↑((a - b) / 33554432) - 2 ^ 29 * (t + 4) ∧ ↑((a - b) / 33554432) - 2 ^ 29 * (t + 4) ≤ 0.51
  constructor <;> linarith

theorem sixteenth (a b : ℕ) :
    (16 * (a * b / 16 : ℕ) : ℝ) ≤ a * b ∧ (a * b : ℝ) < 16 * ((a * b / 16 : ℕ) + 1) :=
  mod_cast div_bounds (a * b) (d := 16) (by simp)

/-- Before its subtraction is cut off at 0, the real part of a product errs by at most one last
bit. -/
theorem light_real_eq (x y c : ℕ) :
    ∃ a b : ℕ, light_real x y c = a - b ∧
      |(a - b : ℝ) - (2 ^ 54 * (centre x * centre y).re + c)| ≤ 1 := by
  refine ⟨_, _, rfl, ?_⟩
  --> ⊢ |↑(light_re x * light_re y / 16 + 134217728 * (light_im x + light_im y) + c) - ↑(light_im x * light_im y / 16 + 134217728 * (light_re x + light_re y)) - …| ≤ 1
  have := sixteenth (light_re x) (light_re y)
  --> this : 16 * ↑(light_re x * light_re y / 16) ≤ ↑(light_re x) * ↑(light_re y) ∧ ↑(light_re x) * ↑(light_re y) < 16 * (↑(light_re x * light_re y / 16) + 1)
  have := sixteenth (light_im x) (light_im y)
  --> this : 16 * ↑(light_im x * light_im y / 16) ≤ ↑(light_im x) * ↑(light_im y) ∧ ↑(light_im x) * ↑(light_im y) < 16 * (↑(light_im x * light_im y / 16) + 1)
  push_cast [centre, Complex.mul_re, abs_le]
  constructor <;> linarith

/-- Both lanes of a product are rounded only once. -/
theorem lanes_mul (x y c : ℕ) :
    ∃ a b, light_mul x y c = light_pack a b ∧ Lane a (centre x * centre y + centre c).re 0.51 ∧
      Lane b (centre x * centre y + centre c).im 0.51 := by
  refine ⟨_, _, rfl, ?_, lane_div ?_⟩
  --> ⊢ Lane ((x % 4294967296 * (y % 4294967296) / 16 + 134217728 * (x / 4294967296 % 4294967296 + y / 4294967296 % 4294967296) + (33554432 * light_re c + 16777216) - (x / 4294967296 % 4294967296 * (y / 4294967296 % 4294967296) / 16 + 134217728 * (x % 4294967296 + y % 4294967296))) / 33554432) (centre x * centre y + centre c).re 0.51
  · obtain ⟨a, b, eq, h⟩ := light_real_eq x y (0x2000000 * light_re c + 0x1000000)
    --> a b : ℕ;  eq : light_real x y (33554432 * light_re c + 16777216) = a - b
    --> h : |↑a - ↑b - (2 ^ 54 * (centre x * centre y).re + ↑(33554432 * light_re c + 16777216))| ≤ 1
    refine (eq ▸ lane_div ?_ : Lane (light_real x y _ / _) _ _)
    --> ⊢ |↑a - ↑b - (2 ^ 54 * ((centre x * centre y + centre c).re + 4) + 2 ^ 24)| ≤ 2
    push_cast [centre, Complex.add_re, abs_le] at h ⊢
    constructor <;> linarith
  --> ⊢ |↑(x % 4294967296 * (y / 4294967296 % 4294967296) / 16 + x / 4294967296 % 4294967296 * (y % 4294967296) / 16 + 33554432 * light_im c + 576460752320200704) - ↑(134217728 * (x % 4294967296 + y % 4294967296) + 134217728 * (x / 4294967296 % 4294967296 + y / 4294967296 % 4294967296)) - (2 ^ 54 * ((centre x * centre y + centre c).im + 4) + 2 ^ 24)| ≤ 2
  · have := sixteenth (light_re x) (light_im y)
    --> this : 16 * ↑(light_re x * light_im y / 16) ≤ ↑(light_re x) * ↑(light_im y) ∧ ↑(light_re x) * ↑(light_im y) < 16 * (↑(light_re x * light_im y / 16) + 1)
    have := sixteenth (light_im x) (light_re y)
    --> this : 16 * ↑(light_im x * light_re y / 16) ≤ ↑(light_im x) * ↑(light_re y) ∧ ↑(light_im x) * ↑(light_re y) < 16 * (↑(light_im x * light_re y / 16) + 1)
    rw [← light_im, ← light_im, ← light_re, ← light_re]
    --> ⊢ |↑(light_re x * light_im y / 16 + light_im x * light_re y / 16 + 33554432 * light_im c + 576460752320200704) - ↑(134217728 * (light_re x + light_re y) + 134217728 * (light_im x + light_im y)) - …| ≤ 2
    push_cast [centre, Complex.mul_im, Complex.add_im, abs_le]
    constructor <;> linarith

theorem le_div_add_one (a d : ℕ) (hd : 0 < d := by simp) : (a : ℝ) ≤ d * ((a / d : ℕ) + 1) :=
  (div_bounds a hd).2.le

namespace Disc

variable (h : Disc x e z)
include h

/-! ### Arithmetic -/

theorem le_most : ‖z‖ ≤ light_most x e / 2 ^ 29 := by
  have := le_div_add_one e 8
  --> this : ↑e ≤ ↑8 * (↑(e / 8) + 1)
  push_cast [light_most] at this ⊢
  --> this : ↑e ≤ 8 * (↑(e / 8) + 1)  ⊢ ‖z‖ ≤ (↑(light_size x) + ↑(e / 8) + 1) / 2 ^ 29
  linarith [h.norm_le]

theorem le_times (k : ‖w‖ ≤ f / 2 ^ 32) : ‖w * z‖ ≤ light_times f x e / 2 ^ 32 := by
  have := le_div_add_one (f * light_most x e) 0x20000000
  --> this : ↑(f * light_most x e) ≤ ↑536870912 * (↑(f * light_most x e / 536870912) + 1)
  grw [norm_mul, k, h.le_most]
  --> ⊢ ↑f / 2 ^ 32 * (↑(light_most x e) / 2 ^ 29) ≤ ↑(light_times f x e) / 2 ^ 32
  push_cast [light_times] at this ⊢
  --> this : ↑f * ↑(light_most x e) ≤ 536870912 * (↑(f * light_most x e / 536870912) + 1)
  --> ⊢ ↑f / 2 ^ 32 * (↑(light_most x e) / 2 ^ 29) ≤ (↑(f * light_most x e / 536870912) + 1) / 2 ^ 32
  linarith

/-- The common step of all rules for products: if `w` is close to the product of two centres, then
`light_mul` encloses `w + z`. -/
theorem settle (near : ‖w - centre a * centre b‖ ≤ f / 2 ^ 61) :
    Disc (light_mul a b x) (light_settle (light_mul a b x) f e) (w + z) := by
  obtain ⟨_, _, eq, re, im⟩ := lanes_mul a b x
  --> eq : light_mul a b x = light_pack w✝¹ w✝;  re : Lane w✝¹ (centre a * centre b + centre x).re 0.51
  --> im : Lane w✝ (centre a * centre b + centre x).im 0.51
  rw [eq, light_settle]
  --> ⊢ Disc (light_pack w✝¹ w✝) (light_guard (light_pack w✝¹ w✝) (f / 536870912 + e + 7)) (w + z)
  refine raw_pack _ _ re im (by norm_num) ?_ ?_
  --> ⊢ ‖centre a * centre b + centre x‖ ≤ 16000
  · grw [norm_add_le, norm_mul, norm_centre_le, norm_centre_le, norm_centre_le]; /-> ⊢ 6 * 6 + 6 ≤ 16000 -/ norm_num
  --> ⊢ ‖w + z - (centre a * centre b + centre x)‖ + 1.42 * (0.51 / 2 ^ 29) ≤ ↑(f / 536870912 + e + 7) / 2 ^ 32
  · grw [add_sub_add_comm, norm_add_le, near, h.le, le_div_add_one f 0x20000000]
    --> ⊢ ↑536870912 * (↑(f / 536870912) + 1) / 2 ^ 61 + ↑e / 2 ^ 32 + 1.42 * (0.51 / 2 ^ 29) ≤ ↑(f / 536870912 + e + 7) / 2 ^ 32
    push_cast; /-> ⊢ 536870912 * (↑(f / 536870912) + 1) / 2 ^ 61 + ↑e / 2 ^ 32 + 1.42 * (0.51 / 2 ^ 29) ≤ (↑(f / 536870912) + ↑e + 7) / 2 ^ 32 -/ linarith

theorem conjugate : Disc (light_conj x) (e + 8) (conj z) := by
  have lt := lanes_lt x
  --> lt : light_re x < 2 ^ 32 ∧ light_im x < 2 ^ 32
  refine add_comm 8 e ▸
    widen (z := conj (centre x)) ⟨?_⟩ (by rw [← map_sub, RCLike.norm_conj]; /-> ⊢ ‖z - centre x‖ ≤ ↑e / 2 ^ 32 -/ exact h.le)
  --> ⊢ ‖(starRingEnd ℂ) (centre x) - centre (light_conj x)‖ ≤ ↑8 / 2 ^ 32
  grw [Complex.norm_le_abs_re_add_abs_im]
  --> ⊢ |((starRingEnd ℂ) (centre x) - centre (light_conj x)).re| + |((starRingEnd ℂ) (centre x) - centre (light_conj x)).im| ≤ ↑8 / 2 ^ 32
  simp only [centre, light_conj, lanes_eq lt.1 (show 0xFFFFFFFF - light_im x < _ by omega)]
  --> ⊢ |((starRingEnd ℂ) { re := ↑(light_re x) / 2 ^ 29 - 4, im := ↑(light_im x) / 2 ^ 29 - 4 } - { re := ↑(light_re x) / 2 ^ 29 - 4, im := ↑(4294967295 - light_im x) / 2 ^ 29 - 4 }).re| + |((starRingEnd ℂ) { re := ↑(light_re x) / 2 ^ 29 - 4, im := ↑(light_im x) / 2 ^ 29 - 4 } - { re := ↑(light_re x) / 2 ^ 29 - 4, im := ↑(4294967295 - light_im x) / 2 ^ 29 - 4 }).im| ≤ ↑8 / 2 ^ 32
  norm_num [show light_im x ≤ 0xFFFFFFFF by omega, abs_le]
  --> ⊢ (4294967295 - ↑(light_im x)) / 536870912 ≤ 4 - ↑(light_im x) / 536870912 + 1 / 536870912 + 4 ∧ 4 ≤ 1 / 536870912 + ((4294967295 - ↑(light_im x)) / 536870912 - 4) + ↑(light_im x) / 536870912
  constructor <;> linarith

theorem quarter : Disc (light_quarter x) (e + 8) (I * z) := by
  have lt := lanes_lt x
  --> lt : light_re x < 2 ^ 32 ∧ light_im x < 2 ^ 32
  refine add_comm 8 e ▸ widen (z := I * centre x) ⟨?_⟩ (by simpa [← mul_sub] using h.le)
  --> ⊢ ‖I * centre x - centre (light_quarter x)‖ ≤ ↑8 / 2 ^ 32
  grw [Complex.norm_le_abs_re_add_abs_im]
  --> ⊢ |(I * centre x - centre (light_quarter x)).re| + |(I * centre x - centre (light_quarter x)).im| ≤ ↑8 / 2 ^ 32
  simp only [centre, light_quarter, lanes_eq (show 0xFFFFFFFF - light_im x < _ by omega) lt.1]
  --> ⊢ |(I * { re := ↑(light_re x) / 2 ^ 29 - 4, im := ↑(light_im x) / 2 ^ 29 - 4 } - { re := ↑(4294967295 - light_im x) / 2 ^ 29 - 4, im := ↑(light_re x) / 2 ^ 29 - 4 }).re| + |(I * { re := ↑(light_re x) / 2 ^ 29 - 4, im := ↑(light_im x) / 2 ^ 29 - 4 } - { re := ↑(4294967295 - light_im x) / 2 ^ 29 - 4, im := ↑(light_re x) / 2 ^ 29 - 4 }).im| ≤ ↑8 / 2 ^ 32
  norm_num [show light_im x ≤ 0xFFFFFFFF by omega, abs_le]
  --> ⊢ (4294967295 - ↑(light_im x)) / 536870912 ≤ 4 - ↑(light_im x) / 536870912 + 1 / 536870912 + 4 ∧ 4 ≤ 1 / 536870912 + ((4294967295 - ↑(light_im x)) / 536870912 - 4) + ↑(light_im x) / 536870912
  constructor <;> linarith

theorem minus : Disc (light_minus x) (e + 16) (-z) :=
  h.quarter.quarter.congr (by simp [← mul_assoc])

variable (k : Disc y f w)
include k

theorem add : Raw (light_add x y) (e + f) (z + w) := by
  refine raw_pack (centre x + centre y) 0 (lane_sub ?_) (lane_sub ?_) le_rfl ?_ ?_
  --> ⊢ ↑(light_re x + light_re y) - ↑2147483648 = 2 ^ 29 * ((centre x + centre y).re + 4)
  iterate 2 push_cast [centre, Complex.add_re, Complex.add_im]; ring
  --> ⊢ ‖centre x + centre y‖ ≤ 16000
  · grw [norm_add_le, norm_centre_le, norm_centre_le]; /-> ⊢ 6 + 6 ≤ 16000 -/ norm_num
  --> ⊢ ‖z + w - (centre x + centre y)‖ + 1.42 * (0 / 2 ^ 29) ≤ ↑(e + f) / 2 ^ 32
  · grw [add_sub_add_comm, norm_add_le, h.le, k.le]; /-> ⊢ ↑e / 2 ^ 32 + ↑f / 2 ^ 32 + 1.42 * (0 / 2 ^ 29) ≤ ↑(e + f) / 2 ^ 32 -/ simp [add_div]

theorem spread : ‖z * w - centre x * centre y‖ ≤ light_spread x e y f / 2 ^ 61 := by
  grw [show z * w - centre x * centre y = centre x * (w - centre y) + (z - centre x) * w by ring,
    norm_add_le, norm_mul, norm_mul, h.le, k.le, k.le_most, norm_centre_le_size]
  --> ⊢ ↑(light_size x) / 2 ^ 29 * (↑f / 2 ^ 32) + ↑e / 2 ^ 32 * (↑(light_most y f) / 2 ^ 29) ≤ ↑(light_spread x e y f) / 2 ^ 61
  push_cast [light_spread]
  --> ⊢ … ≤ (↑(light_size x) * ↑f + ↑e * ↑(light_most y f)) / 2 ^ 61
  linarith

/-- **A product plus a third number.** -/
theorem mul (l : Disc c g u) :
    Disc (light_mul x y c) (light_mul_slip (light_mul x y c) x e y f g) (z * w + u) :=
  l.settle (h.spread k)

/-- A product plus a third number, if the first factor is exact. -/
theorem scaled (c : ℕ) :
    Disc (light_mul c x y)
      (light_settle (light_mul c x y) (light_size c * e) f) (centre c * z + w) :=
  k.settle (by simpa [light_spread] using (self c).spread h)

/-- A product plus a third number, if the first factor has the modulus 1, and so doesn't magnify the
error of the second. -/
theorem rotated (unit : ‖z‖ = 1) (l : Disc c g u) :
    Disc (light_mul x y c)
      (light_settle (light_mul x y c) (e * light_size y) (f + g)) (z * w + u) := by
  have rest : Disc c (f + g) (z * (w - centre y) + u) :=
    add_comm g f ▸ l.widen (by simpa [unit] using k.le)
  refine (rest.settle (w := z * centre y) ?_).congr (by ring)
  --> ⊢ ‖z * centre y - centre x * centre y‖ ≤ ↑(e * light_size y) / 2 ^ 61
  grw [← sub_mul, norm_mul, h.le, norm_centre_le_size]
  --> ⊢ ↑e / 2 ^ 32 * (↑(light_size y) / 2 ^ 29) ≤ ↑(e * light_size y) / 2 ^ 61
  push_cast
  --> ⊢ ↑e / 2 ^ 32 * (↑(light_size y) / 2 ^ 29) ≤ ↑e * ↑(light_size y) / 2 ^ 61
  linarith

/-- An upper bound on the real part of a product. -/
theorem top : (z * w).re ≤ light_top x e y f / 2 ^ 52 - 1 := by
  obtain ⟨a, b, eq, near⟩ := light_real_eq x y (0x40000000000008 + light_spread x e y f / 128)
  --> a b : ℕ;  eq : light_real x y (18014398509481992 + light_spread x e y f / 128) = a - b
  --> near : |↑a - ↑b - (2 ^ 54 * (centre x * centre y).re + ↑(18014398509481992 + light_spread x e y f / 128))| ≤ 1
  have round : a ≤ 4 * light_top x e y f + b + 3 := by rw [light_top, eq]; /-> ⊢ a ≤ 4 * ((a - b) / 4) + b + 3 -/ omega
  have error := (Complex.re_le_norm _).trans (h.spread k)
  --> error : (z * w - centre x * centre y).re ≤ ↑(light_spread x e y f) / 2 ^ 61
  grw [le_div_add_one (light_spread x e y f) 128] at error
  --> error : (z * w - centre x * centre y).re ≤ ↑128 * (↑(light_spread x e y f / 128) + 1) / 2 ^ 61
  rify at round
  --> round : ↑a ≤ 4 * ↑(light_top x e y f) + ↑b + 3
  push_cast [Complex.sub_re, abs_le] at near error
  --> error : (z * w).re - (centre x * centre y).re ≤ 128 * (↑(light_spread x e y f / 128) + 1) / 2 ^ 61
  --> near : -1 ≤ ↑a - ↑b - (2 ^ 54 * (centre x * centre y).re + (18014398509481992 + ↑(light_spread x e y f / 128))) ∧ ↑a - ↑b - (2 ^ 54 * (centre x * centre y).re + (18014398509481992 + ↑(light_spread x e y f / 128))) ≤ 1
  linarith

end Disc

theorem raw_scale (hg : g ≤ 1024) (h : ‖z - g * centre x‖ ≤ e / 2 ^ 32) :
    Raw (light_scale g x) e z := by
  rw [light_scale]
  --> ⊢ Raw (if g = 1 then x else light_pack (g * light_re x + 2147483648 - g * 2147483648) (g * light_im x + 2147483648 - g * 2147483648)) e z
  split_ifs with one
  --> one : g = 1  ⊢ Raw x e z
  · exact Disc.raw ⟨by simpa [one] using h⟩
  --> one : ¬g = 1  ⊢ Raw (light_pack … …) e z
  refine raw_pack (g * centre x) 0 (lane_sub ?_) (lane_sub ?_) le_rfl ?_ (by simpa using h)
  --> ⊢ ↑(g * light_re x + 2147483648) - ↑(g * 2147483648) = 2 ^ 29 * ((↑g * centre x).re + 4)
  iterate 2 simp [centre]; ring
  --> ⊢ ‖↑g * centre x‖ ≤ 16000
  grw [norm_mul, norm_centre_le, Complex.norm_natCast, hg]
  --> ⊢ ↑1024 * 6 ≤ 16000
  norm_num

/-! ### Converting real numbers -/

theorem abs_round_sub_le (lo : 0 ≤ t) (hi : t ≤ 2 ^ 47) : |light_round t - t| ≤ 0.51 := by
  obtain ⟨-, below, above⟩ : _ ∧ light_round t ≤ t + 0.49997 ∧ _ ≤ light_round t + (1 : ℝ) + 0 :=
    sea_digits_spec (n := 48) (x := 0) le_rfl (by push_cast; linarith) (by push_cast; /-> ⊢ t + 0.49997 ≤ 0 + 2 ^ 48 + 0 -/ linarith)
  --> below : ↑(light_round t) ≤ t + 0.49997;  above : t + 0.49997 ≤ ↑(light_round t) + 1 + 0
  exact abs_le.2 ⟨by linarith, by linarith⟩

theorem le_slip (h : t ≤ 30000) : t ≤ light_slip t / 2 ^ 32 := by
  obtain neg | pos := le_total t 0
  --> neg : t ≤ 0
  · exact neg.trans (by positivity)
  --> pos : 0 ≤ t
  have := abs_le.1 (abs_round_sub_le (t := 0x100000000 * t) (by positivity) (by linarith))
  --> this : -0.51 ≤ ↑(light_round (4294967296 * t)) - 4294967296 * t ∧ ↑(light_round (4294967296 * t)) - 4294967296 * t ≤ 0.51
  push_cast [light_slip]; /-> ⊢ t ≤ (↑(light_round (4294967296 * t)) + 1) / 2 ^ 32 -/ linarith

/-- Lanes that stand for a small number haven't saturated. -/
theorem disc_pack (re : Lane a z.re 0.51) (im : Lane b z.im 0.51) (h : ‖z‖ ≤ 3.9) :
    Disc (light_pack a b) 6 z := by
  have inside {a t} (lane : Lane a t 0.51) (h : |t| ≤ 3.9) : 0 < a ∧ a < 2 ^ 32 := by
    have := abs_le.1 (lane (.inr (abs_le.1 h).1))
    --> this : -0.51 ≤ ↑a - 2 ^ 29 * (t + 4) ∧ ↑a - 2 ^ 29 * (t + 4) ≤ 0.51
    rify
    --> ⊢ 0 < ↑a ∧ ↑a < 2 ^ 32
    constructor <;> linarith [abs_le.1 h]
  have := inside re (z.abs_re_le_norm.trans h)
  --> this : 0 < a ∧ a < 2 ^ 32
  have := inside im (z.abs_im_le_norm.trans h)
  --> this : 0 < b ∧ b < 2 ^ 32
  exact ⟨(near_pack re im (by omega)).trans (by norm_num)⟩

/-- The checker's word for a complex number has the slip 6. -/
theorem disc_word (h : ‖z‖ ≤ 3.9) : Disc (light_word z.re z.im) 6 z := by
  have lane {t : ℝ} (h : |t| ≤ 3.9) : Lane (light_round (0x20000000 * (t + 4))) t 0.51 :=
    fun _ => by
      --> t : ℝ;  h : |t| ≤ 3.9;  x✝ : 0 < light_round (536870912 * (t + 4)) ∨ -3.9 ≤ t
      --> ⊢ |↑(light_round (536870912 * (t + 4))) - 2 ^ 29 * (t + 4)| ≤ 0.51
      rw [show (2 : ℝ) ^ 29 = 0x20000000 by norm_num]
      --> ⊢ |↑(light_round (536870912 * (t + 4))) - 536870912 * (t + 4)| ≤ 0.51
      apply abs_round_sub_le <;> linarith [abs_le.1 h]
  exact disc_pack (lane (z.abs_re_le_norm.trans h)) (lane (z.abs_im_le_norm.trans h)) h

/-! ### Patches -/

theorem patch_even (h : ‖z‖ ≤ e / 2 ^ 32) : Patch (2 * e) z := by
  simpa [Patch, light_patch_centre, light_patch_slip] using
    Disc.zero.widen (w := z) (f := e) (by simpa using h)

/-- Any disc fits into a patch, if need be into one with the centre 0. -/
theorem Disc.patch (h : Disc x e z) : Patch (light_patch x e) z := by
  unfold light_patch
  --> ⊢ Patch (have scale := (light_most x e + 65280) / 130560 * 2 + 1; have lane := fun a => (a + (65536 * scale + scale / 2) - 2147483648) / scale; if scale < 2048 then scale + 2048 * lane (light_re x) + 268435456 * lane (light_im x) + 35184372088832 * (e / scale + 7) else 2 * (8 * light_size x + e)) z
  extract_lets scale lane
  --> scale : ℕ;  lane : ℕ → ℕ  ⊢ Patch (if scale < 2048 then … else 2 * (8 * light_size x + e)) z
  split_ifs with small; swap
  --> small : ¬scale < 2048  ⊢ Patch (2 * (8 * light_size x + e)) z
  · exact patch_even (h.norm_le.trans_eq (by push_cast; /-> ⊢ ↑(light_size x) / 2 ^ 29 + ↑e / 2 ^ 32 = (8 * ↑(light_size x) + ↑e) / 2 ^ 32 -/ ring))
  --> small : scale < 2048
  --> ⊢ Patch (scale + 2048 * lane (light_re x) + 268435456 * lane (light_im x) + 35184372088832 * (e / scale + 7)) z
  obtain ⟨odd, room⟩ : scale % 2 = 1 ∧ light_size x < 0xFF00 * scale := by
    unfold scale light_most; /-> ⊢ ((light_size x + e / 8 + 1 + 65280) / 130560 * 2 + 1) % 2 = 1 ∧ light_size x < 65280 * ((light_size x + e / 8 + 1 + 65280) / 130560 * 2 + 1) -/ omega
  -- Each lane fits into its bits, and moves by at most half of the scale.
  have rounds {a} (ha : light_gap a 0x80000000 ^ 2 ≤ light_size x ^ 2) :
      letI b : ℕ := 0x80000000 - 0x10000 * scale + scale * lane a
      lane a < 0x20000 ∧ b < 2 ^ 32 ∧
      |(a / 2 ^ 29 - 4 - (b / 2 ^ 29 - 4) : ℝ)| ≤ scale / 2 ^ 30 := by
    clear_value scale
    rw [Nat.pow_le_pow_iff_left two_ne_zero, gap_eq] at ha
    --> ha : max a 2147483648 - min a 2147483648 ≤ light_size x
    have lo : scale * lane a ≤ _ := Nat.mul_div_le ..
    --> lo : scale * lane a ≤ a + (65536 * scale + scale / 2) - 2147483648
    have hi := (Nat.lt_mul_div_succ _ (by omega)).trans_eq (Nat.mul_add_one scale (lane a))
    --> hi : a + (65536 * scale + scale / 2) - 2147483648 < scale * lane a + scale
    generalize eq : _ + scale * lane a = b
    --> b : ℕ;  eq : 2147483648 - 65536 * scale + scale * lane a = b
    --> ⊢ lane a < 131072 ∧ b < 2 ^ 32 ∧ |↑a / 2 ^ 29 - 4 - (↑b / 2 ^ 29 - 4)| ≤ ↑scale / 2 ^ 30
    obtain ⟨below, above⟩ : 2 * a ≤ 2 * b + scale ∧ 2 * b ≤ 2 * a + scale := by omega
    rify at below above
    --> below : 2 * ↑a ≤ 2 * ↑b + ↑scale;  above : 2 * ↑b ≤ 2 * ↑a + ↑scale
    exact ⟨Nat.div_lt_of_lt_mul (by omega), by omega, abs_le.2 ⟨by linarith, by linarith⟩⟩
  have re := rounds (le_of_add_le_left (gaps_le_size x))
  --> re : lane (light_re x) < 131072 ∧ 2147483648 - 65536 * scale + scale * lane (light_re x) < 2 ^ 32 ∧ |↑(light_re x) / 2 ^ 29 - 4 - (↑(2147483648 - 65536 * scale + scale * lane (light_re x)) / 2 ^ 29 - 4)| ≤ ↑scale / 2 ^ 30
  have im := rounds (le_of_add_le_right (gaps_le_size x))
  --> im : lane (light_im x) < 131072 ∧ 2147483648 - 65536 * scale + scale * lane (light_im x) < 2 ^ 32 ∧ |↑(light_im x) / 2 ^ 29 - 4 - (↑(2147483648 - 65536 * scale + scale * lane (light_im x)) / 2 ^ 29 - 4)| ≤ ↑scale / 2 ^ 30
  clear_value lane scale
  generalize eq : _ + 0x200000000000 * (e / scale + 7) = p
  --> p : ℕ
  --> eq : scale + 2048 * lane (light_re x) + 268435456 * lane (light_im x) + 35184372088832 * (e / scale + 7) = p
  --> ⊢ Patch p z
  have fields : ¬p % 2 = 0 ∧ p % 2048 = scale ∧ p / 2048 % 0x20000 = lane (light_re x) ∧
      p / 0x10000000 % 0x20000 = lane (light_im x) ∧ p / 0x200000000000 = e / scale + 7 := by omega
  simp only [Patch, light_patch_centre, light_patch_slip, fields, ite_false]
  --> ⊢ Disc (2147483648 - 65536 * scale + scale * lane (light_re x) + 4294967296 * (2147483648 - 65536 * scale + scale * lane (light_im x))) (scale * (e / scale + 7)) z
  refine (Disc.widen (e := 6 * scale) ⟨?_⟩ h.le).mono
    (by linarith [Nat.lt_mul_div_succ e (b := scale) (by omega)])
  --> ⊢ ‖centre x - centre …‖ ≤ ↑(6 * scale) / 2 ^ 32
  simp only [centre, lanes_eq re.2.1 im.2.1]
  --> ⊢ ‖{ re := ↑(light_re x) / 2 ^ 29 - 4, im := ↑(light_im x) / 2 ^ 29 - 4 } - { re := ↑(2147483648 - 65536 * scale + scale * lane (light_re x)) / 2 ^ 29 - 4, im := ↑… / 2 ^ 29 - 4 }‖ ≤ ↑(6 * scale) / 2 ^ 32
  exact (norm_le_of_parts re.2.2 im.2.2).trans (by push_cast; /-> ⊢ 1.42 * (↑scale / 2 ^ 30) ≤ 6 * ↑scale / 2 ^ 32 -/ linarith [scale.cast_nonneg (α := ℝ)])

/-- A disc for an approximation `z`, plus a patch for its error, encloses the true number `w`. -/
theorem Disc.mend (h : Raw x e z) (k : Patch p (w - z)) :
    Disc (light_mend x p) (light_mend_slip x e p) w := by
  simp only [light_mend_slip, light_mend]
  --> ⊢ Disc (if p % 2 = 0 then x else light_add x (light_patch_centre p)) (if p % 2 = 0 then light_guard x e + light_patch_slip p else light_guard (if p % 2 = 0 then x else light_add x (light_patch_centre p)) (light_guard x e + light_patch_slip p)) w
  split_ifs with even
  --> even : p % 2 = 0  ⊢ Disc x (light_guard x e + light_patch_slip p) w
  · have zero : centre light_zero = 0 := by simpa using Disc.zero.le
    exact h.widen (by simpa [light_patch_centre, even, zero] using k.le)
  --> even : ¬p % 2 = 0
  --> ⊢ Disc (light_add x (light_patch_centre p)) (light_guard (light_add x (light_patch_centre p)) …) w
  · exact (h.add k).congr (add_sub_cancel z w)

end Jellium.Sharp.LeadingOrder

end

end Jellium.Upper.Sharp.LeadingOrder.Disc

section Jellium.Upper.Sharp.LeadingOrder.Function

/-!
# Functions of discs

The exponential, the last products at a node, a square root, and the quadratic function that says
how much a hole feels of a kick.

These are the functions of `Functions.py`. The main statements are `le_close` and `Disc.le_loss`. A
prime on the name of a centre marks its slip.
-/

open Finset Numerics Real Jellium.Sharp.Sea
open Complex (I)
open scoped ComplexConjugate

noncomputable section

namespace Jellium.Sharp.LeadingOrder

/-- What two spins contribute to the remainder. Here `G` is the product of the own entries, and
`G + Z` is the minor in the joint field. Each sea has a joint logarithm `L`, with the first term
`K`. In this form the first order has already cancelled. -/
def bracket (Z G K L K' L' : ℂ) : ℂ :=
  L.exp * L'.exp * Z + G * ((L.exp - 1) * (L'.exp - 1 + K) + (L'.exp - 1) * K')

/-- If a kick changes a hole's overlap with itself by `z`, and `μ` is the inverse of its squared
norm, then this much of the hole is scattered. -/
def scattered (μ : ℝ) (z : ℂ) : ℝ := -2 * z.re - μ * ‖z‖ ^ 2

variable {x y c e f g : ℕ} {z w u : ℂ} {a b μ δ : ℝ}

/-- The exponential is nearly linear in a small disc. -/
theorem Disc.bend (h : Disc x e z) : Disc x (light_bend x e) (z.exp - 1) := by
  have size := h.le_most
  --> size : ‖z‖ ≤ ↑(light_most x e) / 2 ^ 29
  simp only [light_bend]
  --> ⊢ Disc x (if light_most x e < 536870912 then e + (light_most x e * light_most x e / 67108864 + 1) else 4294967296 * (3 ^ (light_most x e / 536870912 + 1) + 7)) (Complex.exp z - 1)
  generalize light_most x e = n at size
  --> n : ℕ;  size : ‖z‖ ≤ ↑n / 2 ^ 29
  --> ⊢ Disc x (if n < 536870912 then e + (n * n / 67108864 + 1) else 4294967296 * (3 ^ (n / 536870912 + 1) + 7)) (Complex.exp z - 1)
  split_ifs with small
  --> small : n < 536870912  ⊢ Disc x (e + (n * n / 67108864 + 1)) (Complex.exp z - 1)
  · have := le_div_add_one (n * n) 0x4000000
    --> this : ↑(n * n) ≤ ↑67108864 * (↑(n * n / 67108864) + 1)
    apply h.widen
    --> ⊢ ‖Complex.exp z - 1 - z‖ ≤ ↑(n * n / 67108864 + 1) / 2 ^ 32
    grw [Complex.norm_exp_sub_one_sub_id_le (by grw [size, small]; norm_num), size]
    --> ⊢ (↑n / 2 ^ 29) ^ 2 ≤ ↑(n * n / 67108864 + 1) / 2 ^ 32
    push_cast at this ⊢; /-> this : ↑n * ↑n ≤ 67108864 * (↑(n * n / 67108864) + 1)  ⊢ (↑n / 2 ^ 29) ^ 2 ≤ (↑(n * n / 67108864) + 1) / 2 ^ 32 -/ linarith
  --> small : ¬n < 536870912  ⊢ Disc x (4294967296 * (3 ^ (n / 536870912 + 1) + 7)) (Complex.exp z - 1)
  · have size : ‖z‖ ≤ (n / 0x20000000 + 1 : ℕ) := by
      have := le_div_add_one n 0x20000000
      --> this : ↑n ≤ ↑536870912 * (↑(n / 536870912) + 1)
      push_cast at this ⊢; /-> this : ↑n ≤ 536870912 * (↑(n / 536870912) + 1)  ⊢ ‖z‖ ≤ ↑(n / 536870912) + 1 -/ linarith
    constructor
    --> ⊢ ‖Complex.exp z - 1 - centre x‖ ≤ ↑(4294967296 * (3 ^ (n / 536870912 + 1) + 7)) / 2 ^ 32
    grw [norm_sub_le, norm_sub_le, norm_one, norm_centre_le, Complex.norm_exp_le_exp_norm, size,
      ← exp_one_pow, exp_one_lt_three]
    --> ⊢ 3 ^ (n / 536870912 + 1) + 1 + 6 ≤ ↑(4294967296 * (3 ^ (n / 536870912 + 1) + 7)) / 2 ^ 32
    push_cast; /-> ⊢ 3 ^ (n / 536870912 + 1) + 1 + 6 ≤ 4294967296 * (3 ^ (n / 536870912 + 1) + 7) / 2 ^ 32 -/ linarith

/-- The table has the exponential of minus each step. -/
theorem disc_undo (n : ℕ) : Disc (light_undo n) 6 (-centre (light_step n)).exp := by
  have low : 0x60000000 ≤ light_re (light_step n) := by rw [light_re, light_step]; /-> ⊢ 1610612736 ≤ (6917529029251694592 + 2097152 * (n % 512) + 9007199254740992 * (n / 512)) % 4294967296 -/ omega
  have le : (-centre (light_step n)).re ≤ 1 := by
    rify at low; simp only [Complex.neg_re, centre]; /-> low : 1610612736 ≤ ↑(light_re (light_step n))  ⊢ -(↑(light_re (light_step n)) / 2 ^ 29 - 4) ≤ 1 -/ linarith
  convert disc_word (z := (-centre (light_step n)).exp)
    (by grw [Complex.norm_exp, le, exp_one_lt_three]; norm_num) using 1
  --> ⊢ light_undo n = light_word (Complex.exp (-centre (light_step n))).re (Complex.exp (-centre (light_step n))).im
  norm_num [light_undo, Complex.exp_re, Complex.exp_im, centre]

/-- The exponential of a disc, by `exp z = exp (-s) exp (z + s)`. This holds for any step `s` of the
table. -/
theorem Disc.exponential (h : Disc x e z) (n : ℕ) :
    letI rest := light_add x (light_step n)
    letI y := light_mul (light_undo n) rest (light_undo n)
    Disc y (light_exp_slip y (light_undo n) rest e) z.exp :=
  ((disc_undo n).mul (h.add (.self _)).bend (disc_undo n)).congr
    (by simp [mul_sub, ← Complex.exp_add])

theorem Disc.pred (h : Disc x e z) : Raw (light_add light_minus_one x) e (z - 1) := by
  simpa [neg_add_eq_sub] using Disc.minus_one.add h

theorem Disc.times (h : Disc x e z) (k : Disc y f w) :
    Disc (light_mul x y light_zero) (light_mul_slip (light_mul x y light_zero) x e y f 0) (z * w) :=
  (h.mul k .zero).congr (add_zero _)

/-- A bound on the energy times the bracket, given discs for both exponentials. Their errors and
that of the minor are weighted by the true derivatives. -/
theorem le_bracket {v v' z z' g g' k k' m m' a a' b b' : ℕ} {V Z G K L K' L' : ℂ} (hV : Disc v v' V)
    (hZ : Disc z z' Z) (hG : Disc g g' G) (hK : Disc k k' K) (hK' : Disc m m' K')
    (ha : Disc a a' L.exp) (hb : Disc b b' L'.exp) :
    (V * bracket Z G K L K' L').re ≤
      light_bracket v v' z z' g g' k k' m m' a a' b b' / 2 ^ 52 - 1 := by
  have whole := hG.add (.self z)
  --> whole : Raw (light_add g z) (g' + 0) (G + centre z)
  have y := hG.mul hK' (.self z)
  --> y : Disc (light_mul g m z) (light_mul_slip (light_mul g m z) g g' m m' 0) (G * K' + centre z)
  let q := light_add light_minus_one b
  have total := ha.pred.mul (whole.scaled (hG.mul hK (.self z)) q) (y.scaled (.self z) q)
  refine hV.top (((total.shift ((ha.pred.mul whole y).le_times hb.pred.le)).shift
    (hb.le_times (ha.le_times hZ.le))).congr ?_)
  --> ⊢ (Complex.exp L - 1) * (centre q * (G + centre z) + (G * K + centre z)) + (centre q * (G * K' + centre z) + centre z) + (Complex.exp L' - 1 - centre (light_add light_minus_one b)) * ((Complex.exp L - 1) * (G + centre z) + (G * K' + centre z)) + (Z - centre z) * Complex.exp L * Complex.exp L' = bracket Z G K L K' L'
  rw [bracket]; /-> ⊢ … = Complex.exp L * Complex.exp L' * Z + G * ((Complex.exp L - 1) * (Complex.exp L' - 1 + K) + (Complex.exp L' - 1) * K') -/ ring

/-- The last step for one spin: a bound on the energy times the bracket. -/
theorem le_close {v v' z z' g g' k k' p m m' q : ℕ} {V Z G K L K' L' : ℂ} (hV : Disc v v' V)
    (hZ : Disc z z' Z) (hG : Disc g g' G) (hK : Disc k k' K) (hL : Patch p (L - K))
    (hK' : Disc m m' K') (hL' : Patch q (L' - K')) :
    (V * bracket Z G K L K' L').re ≤ light_close v v' z z' g g' k k' p m m' q / 2 ^ 52 - 1 :=
  le_bracket hV hZ hG hK hK' ((hK.raw.mend hL).exponential _) ((hK'.raw.mend hL').exponential _)

/-- `light_root` bounds the square root of a slip. Small roots come from a table, and large ones
from the tangent at 1. -/
theorem le_root (h : a ^ 2 ≤ x / 2 ^ 32) : a ≤ light_root x / 2 ^ 24 := by
  have step (c i : ℕ) (hi : i ≤ 4096) (le : x ≤ c ^ 2 * i) :
      a ≤ (c * light_roots i : ℕ) / 2 ^ 24 := by
    have root : √i / 0x1000000 ≤ light_roots i / 2 ^ 32 := le_slip (by grw [hi]; /-> ⊢ √↑4096 / 16777216 ≤ 30000 -/ norm_num)
    have : a ≤ c * √i / 2 ^ 16 :=
      le_of_sq_le_sq (by grw [h, le]; norm_num [div_pow, mul_pow]) (by positivity)
    push_cast
    --> ⊢ a ≤ ↑c * ↑(light_roots i) / 2 ^ 24
    linarith [mul_le_mul_of_nonneg_left root c.cast_nonneg]
  unfold light_root
  --> ⊢ a ≤ ↑(if x < 4096 then light_roots x else if x < 262144 then 8 * light_roots (x / 64 + 1) else if x < 16777216 then 64 * light_roots (x / 4096 + 1) else if x < 1073741824 then 512 * light_roots (x / 262144 + 1) else x / 512 + 8388609) / 2 ^ 24
  split_ifs
  --> h✝ : x < 4096  ⊢ a ≤ ↑(light_roots x) / 2 ^ 24
  · simpa using step 1 x (by omega) (by omega)
  --> h✝¹ : ¬x < 4096;  h✝ : x < 262144  ⊢ a ≤ ↑(8 * light_roots (x / 64 + 1)) / 2 ^ 24
  iterate 3 exact step _ _ (by omega) (by omega)
  --> h✝³ : ¬x < 4096;  h✝² : ¬x < 262144;  h✝¹ : ¬x < 16777216;  h✝ : ¬x < 1073741824
  --> ⊢ a ≤ ↑(x / 512 + 8388609) / 2 ^ 24
  grw [le_div_add_one x 512] at h
  --> h : a ^ 2 ≤ ↑512 * (↑(x / 512) + 1) / 2 ^ 32
  push_cast at h ⊢
  --> h : a ^ 2 ≤ 512 * (↑(x / 512) + 1) / 2 ^ 32  ⊢ a ≤ (↑(x / 512) + 8388609) / 2 ^ 24
  linarith [sq_nonneg (a - 1)]

/-- Where it isn't negative, `scattered` has a slope of at most 2. -/
theorem scattered_le (lo : 0 ≤ μ) (hi : μ ≤ 1) (pos : 0 ≤ scattered μ z) (h : ‖w - z‖ ≤ δ) :
    scattered μ z ≤ scattered μ w + 2 * δ + δ ^ 2 := by
  have small : ‖1 + μ * conj z‖ ≤ 1 := le_of_sq_le_sq (by
    --> ⊢ ‖1 + ↑μ * (starRingEnd ℂ) z‖ ^ 2 ≤ 1 ^ 2
    have := mul_nonneg lo pos
    --> this : 0 ≤ μ * scattered μ z
    simp [scattered, Complex.sq_norm, Complex.normSq_apply] at this ⊢
    --> this : 0 ≤ μ * (-(2 * z.re) - μ * (z.re * z.re + z.im * z.im))
    --> ⊢ (1 + μ * z.re) * (1 + μ * z.re) + μ * z.im * (μ * z.im) ≤ 1
    linarith) zero_le_one
  calc _ = scattered μ w + 2 * ((1 + μ * conj z) * (w - z)).re + μ * ‖w - z‖ ^ 2 := by
        simp [scattered, Complex.sq_norm, Complex.normSq_apply]; /-> ⊢ -(2 * z.re) - μ * (z.re * z.re + z.im * z.im) = -(2 * w.re) - μ * (w.re * w.re + w.im * w.im) + 2 * ((1 + μ * z.re) * (w.re - z.re) + μ * z.im * (w.im - z.im)) + μ * ((w.re - z.re) * (w.re - z.re) + (w.im - z.im) * (w.im - z.im)) -/ ring
    _ ≤ _ := by
      gcongr _ + 2 * ?_ + ?_
      --> ⊢ ((1 + ↑μ * (starRingEnd ℂ) z) * (w - z)).re ≤ δ
      · grw [Complex.re_le_norm, norm_mul, small, h, one_mul]
      --> ⊢ μ * ‖w - z‖ ^ 2 ≤ δ ^ 2
      · grw [hi, h, one_mul]

/-- The combination of two overlaps that picks out one hole. -/
theorem Disc.combine (h : Disc x e z) (k : Disc y f w) :
    Raw (light_combine x y) (3 * (e + f) / 4 + 7) ((1 - I) / 2 * z + (1 + I) / 2 * w) := by
  have half : ‖(1 - I) / 2‖ ≤ 1.42 * 0.5 ∧ ‖(1 + I) / 2‖ ≤ 1.42 * 0.5 := by
    constructor <;> apply norm_le_of_parts <;> norm_num
  have lane {a b : ℕ} {t : ℝ} (h : a - b = 2 ^ 30 * (t + 4)) : Lane ((a - b) / 2) t 0.5 :=
    fun pos => by
      --> a b : ℕ;  t : ℝ;  h : ↑a - ↑b = 2 ^ 30 * (t + 4);  pos : 0 < (a - b) / 2 ∨ -3.9 ≤ t
      --> ⊢ |↑((a - b) / 2) - 2 ^ 29 * (t + 4)| ≤ 0.5
      have le : b ≤ a := pos.elim (by omega) fun _ => by rify; linarith
      have round : 2 * ((a - b) / 2) + b ≤ a ∧ a ≤ 2 * ((a - b) / 2) + b + 1 := by omega
      generalize (a - b) / 2 = c at round
      --> c : ℕ;  round : 2 * c + b ≤ a ∧ a ≤ 2 * c + b + 1  ⊢ |↑c - 2 ^ 29 * (t + 4)| ≤ 0.5
      rify at round
      --> round : 2 * ↑c + ↑b ≤ ↑a ∧ ↑a ≤ 2 * ↑c + ↑b + 1
      exact abs_le.2 ⟨by linarith, by linarith⟩
  refine raw_pack ((1 - I) / 2 * centre x + (1 + I) / 2 * centre y) _ (lane ?_) (lane ?_)
    (by norm_num) ?_ ?_
  --> ⊢ ↑(light_re x + light_im x + light_re y) - ↑(light_im y) = 2 ^ 30 * (((1 - I) / 2 * centre x + (1 + I) / 2 * centre y).re + 4)
  iterate 2 simp [centre]; ring
  --> ⊢ ‖(1 - I) / 2 * centre x + (1 + I) / 2 * centre y‖ ≤ 16000
  · grw [norm_add_le, norm_mul, norm_mul, half.1, half.2, norm_centre_le, norm_centre_le]; /-> ⊢ 1.42 * 0.5 * 6 + 1.42 * 0.5 * 6 ≤ 16000 -/ norm_num
  --> ⊢ ‖(1 - I) / 2 * z + (1 + I) / 2 * w - ((1 - I) / 2 * centre x + (1 + I) / 2 * centre y)‖ + 1.42 * (0.5 / 2 ^ 29) ≤ ↑(3 * (e + f) / 4 + 7) / 2 ^ 32
  · have round := le_div_add_one (3 * (e + f)) 4
    --> round : ↑(3 * (e + f)) ≤ ↑4 * (↑(3 * (e + f) / 4) + 1)
    grw [add_sub_add_comm, ← mul_sub, ← mul_sub, norm_add_le, norm_mul, norm_mul, h.le, k.le,
      half.1, half.2]
    --> ⊢ 1.42 * 0.5 * (↑e / 2 ^ 32) + 1.42 * 0.5 * (↑f / 2 ^ 32) + 1.42 * (0.5 / 2 ^ 29) ≤ ↑(3 * (e + f) / 4 + 7) / 2 ^ 32
    push_cast at round ⊢; /-> round : 3 * (↑e + ↑f) ≤ 4 * (↑(3 * (e + f) / 4) + 1)  ⊢ … ≤ (↑(3 * (e + f) / 4) + 7) / 2 ^ 32 -/ linarith

/-- A bound on `scattered` over a disc. -/
theorem Disc.le_loss (h : Disc x e z) (hc : c ≤ 2 ^ 24) (le : a ^ 2 ≤ scattered (c / 2 ^ 24) z) :
    a ^ 2 ≤ light_loss c x e / 2 ^ 32 := by
  have near := scattered_le (by positivity) (by grw [hc]; norm_num) ((sq_nonneg a).trans le)
    (norm_sub_rev z _ ▸ h.le)
  --> near : scattered (↑c / 2 ^ 24) z ≤ scattered (↑c / 2 ^ 24) (centre x) + 2 * (↑e / 2 ^ 32) + (↑e / 2 ^ 32) ^ 2
  unfold light_loss
  --> ⊢ a ^ 2 ≤ ↑(have re := light_gap (light_re x) 2147483648; have im := light_gap (light_im x) 2147483648; 34359738369 + 2 * e + e * e / 4294967296 - (16 * light_re x + (re * re + im * im) / 67108864 * c / 16777216)) / 2 ^ 32
  extract_lets re im
  --> re im : ℕ  ⊢ a ^ 2 ≤ ↑(… - …) / 2 ^ 32
  have square : (((re * re + im * im) / 0x4000000 * c / 0x1000000 : ℕ) : ℝ) ≤
      2 ^ 8 * c * ‖centre x‖ ^ 2 := by
    grw [Nat.cast_div_le, Nat.cast_mul, Nat.cast_div_le]
    --> ⊢ ↑(re * re + im * im) / ↑67108864 * ↑c / ↑16777216 ≤ 2 ^ 8 * ↑c * ‖centre x‖ ^ 2
    push_cast [re, im, cast_gap, abs_mul_abs_self, Complex.sq_norm, Complex.normSq_apply, centre]
    --> ⊢ ((↑(light_re x) - 2147483648) * (↑(light_re x) - 2147483648) + (↑(light_im x) - 2147483648) * (↑(light_im x) - 2147483648)) / 67108864 * ↑c / 16777216 ≤ 2 ^ 8 * ↑c * ((↑(light_re x) / 2 ^ 29 - 4) * (↑(light_re x) / 2 ^ 29 - 4) + (↑(light_im x) / 2 ^ 29 - 4) * (↑(light_im x) / 2 ^ 29 - 4))
    linarith
  have quadratic := le_div_add_one (e * e) 0x100000000
  --> quadratic : ↑(e * e) ≤ ↑4294967296 * (↑(e * e / 4294967296) + 1)
  grw [le, near, cast_tsub, ← le_max_left, scattered]
  --> ⊢ -2 * (centre x).re - ↑c / 2 ^ 24 * ‖centre x‖ ^ 2 + 2 * (↑e / 2 ^ 32) + (↑e / 2 ^ 32) ^ 2 ≤ (↑(34359738369 + 2 * e + e * e / 4294967296) - ↑…) / 2 ^ 32
  push_cast [centre] at square quadratic ⊢
  --> square : … ≤ 2 ^ 8 * ↑c * ‖{ re := ↑(light_re x) / 2 ^ 29 - 4, im := ↑(light_im x) / 2 ^ 29 - 4 }‖ ^ 2
  --> quadratic : ↑e * ↑e ≤ 4294967296 * (↑(e * e / 4294967296) + 1)
  --> ⊢ -2 * (↑(light_re x) / 2 ^ 29 - 4) - ↑c / 2 ^ 24 * ‖{ re := ↑(light_re x) / 2 ^ 29 - 4, im := ↑(light_im x) / 2 ^ 29 - 4 }‖ ^ 2 + 2 * (↑e / 2 ^ 32) + (↑e / 2 ^ 32) ^ 2 ≤ (34359738369 + 2 * ↑e + ↑(e * e / 4294967296) - (16 * ↑(light_re x) + ↑((re * re + im * im) / 67108864 * c / 16777216))) / 2 ^ 32
  linarith

end Jellium.Sharp.LeadingOrder

end

end Jellium.Upper.Sharp.LeadingOrder.Function

section Jellium.Upper.Sharp.LeadingOrder.Terms

/-!
# The remainder at one node

It is an explicit function of six entries of `1 / T` in the joint field, and of four joint
determinants. Each has a first approximation by overlaps of functions that move rigidly with the two
dipoles. We number the fourteen differences, and call them `missed`.

An entry is the matrix element of `1 / T` between the free holes at two ends. Let `s` and `t` say
whether the first dipole `A` and the second dipole `B` act on their own sea (0) or on the other (1).
Then the terms are:

* `s` and `2 + s`: the direct entries, between the ends of `A` or of `B`, with kick `s` of the
  other;
* 4 and 5: the exchange entries, from the ket of one dipole to the bra of the other;
* `6 + 2 s + t`: the logarithm `L` of a joint determinant, less its first term `K`;
* `10 + 2 s + t`: the amplitude `K` for one shared pair.

The main statement is `ShellDipole.remainder_eq`. `Refines` says what we need from the folder
`HigherOrder`.
-/

open Finset Numerics Jellium.Math Jellium.Kick Jellium.Dipoles Jellium.Sharp.Sea
open Jellium.Growth (ν_pos)
open scoped ComplexConjugate

noncomputable section

namespace Jellium.Sharp.LeadingOrder

/-- The upright dipole of some shell, after a rigid motion. -/
structure ShellDipole where
  shell : ℕ
  motion : RigidMotion

namespace ShellDipole

variable (A B : ShellDipole) (s t e : ℕ)

/-- The end of the dipole in the ket (0) or in the bra (1). -/
def endpoint : Space := A.motion (onAxis ((-1) ^ e * (shell_length A.shell / 2)))

/-- The dipole has the middle `r` and the axis `n`. -/
def IsAt (r n : Space) : Prop := ∀ t : ℝ, A.motion (t • Dir.up) = r + t • n

/-- Both ends. -/
def ends : Dipole := (A.endpoint 0, A.endpoint 1)

/-- The kick of the dipole, on its own sea (0) or on the other (1). -/
def kick (z : Space) : ℂ := shellKick s A.shell (A.motion.symm z)

/-- The dressed hole at end `e`, which is the free hole divided by the dipole's own `T`. -/
def hole : Orbital := transport A.motion (Sea.hole A.shell ((-1) ^ e))

/-- Table `t`, moved along with the dipole. -/
def table : Orbital := transport A.motion (tableVec t)

/-- The entry of `1 / T` between the ends of the dipole, in its own field alone. -/
def entry : ℂ := green (A.kick 0) (A.endpoint 0) (A.endpoint 1)

/-- How much of hole `e` of `A` the inverse kick of `B` lifts out of the sea. -/
def felt : ℝ := ‖excitation 1 (fun z => conj (B.kick s z)) (A.hole e)‖

/-- How much the inverse kick of `B` changes the overlap of hole `e` of `A` with itself. -/
def echo : ℂ := inner ℂ (A.hole e) (mulOp (fun z => conj (B.kick s z)) (A.hole e) - A.hole e)

/-- How much the kick of `B` changes the entry between the ends of `A`. -/
def direct : ℂ := green (fun z => A.kick 0 z * B.kick s z) (A.endpoint 0) (A.endpoint 1) - A.entry

/-- The first approximation to `direct`. It is `∫ u h₀ h₁ (conj v - 1)`, for the kick `u` and the
holes `h₀`, `h₁` of `A`, and the kick `v` of `B`. -/
def firstDirect : ℂ :=
  pairing (mulOp (A.kick 0) (A.hole 0)) (mulOp (fun z => conj (B.kick s z)) (A.hole 1) - A.hole 1)

/-- The entry from the ket of `A` to the bra of `B`. -/
def exchange : ℂ := green (fun z => A.kick 0 z * B.kick 0 z) (A.endpoint 0) (B.endpoint 1)

/-- The amplitude `K` for sharing one pair. -/
def pair : ℂ := sharedPair (A.kick s) (B.kick t)

/-- The first approximation to `pair`, from the local fields and the wakes. -/
def localPair : ℂ :=
  letI p := 2 * A.shell + s; letI q := 2 * B.shell + t
  pairing (A.table (sea_kick_table p tabWholeField))
      (transport B.motion (structureOp (tableVec (sea_kick_table q tabWholeField)))) +
    wake_shared p q * pairing (A.table (wake_table p 3)) (B.table (wake_table q 2))

/-- The logarithm `L` of the joint determinant over the two single ones, on the branch that is
closest to `K`. -/
def jointLog : ℂ :=
  A.pair B s t + ((1 + pairSeries (A.kick s) (B.kick t)) / (A.pair B s t).exp).log

/-- What the first approximations miss. -/
def missed (term : ℕ) : ℂ :=
  if term < termDirectB then A.direct B term - A.firstDirect B term else
    if term < termExchangeAB then B.direct A (term % 2) - B.firstDirect A (term % 2) else
    if term = termExchangeAB then A.exchange B - pairing (A.hole 0) (B.hole 1) else
    if term = termExchangeBA then B.exchange A - pairing (B.hole 0) (A.hole 1) else
    let s := (term - termDeterminants) / 2 % 2
    if term < termPairs then A.jointLog B s (term % 2) - A.pair B s (term % 2)
    else A.pair B s (term % 2) - A.localPair B s (term % 2)

/-- The echo of hole `e` of one of the six entries. -/
def echoOf (term e : ℕ) : ℂ :=
  let s := if term < 4 then term % 2 else 0
  if (if term < 4 then term / 2 else (term + e) % 2) = 0 then A.echo B s e else B.echo A s e

/-- The phase that the two electrons give to each other. -/
def mutualPhase : ℂ :=
  cis (dataPhase s (A.endpoint 0 - B.endpoint 0)) *
    conj (cis (dataPhase s (A.endpoint 1 - B.endpoint 1)))

/-- The contribution of parallel (0) or opposite (1) spins, if exchange adds `X` to the minor. -/
def channel (X : ℂ) : ℂ :=
  bracket (A.mutualPhase B s * ((A.entry + A.direct B s) * (B.entry + B.direct A s) + X) -
      A.entry * B.entry) (A.entry * B.entry)
    (A.pair B 0 s) (A.jointLog B 0 s) (A.pair B 1 (1 - s)) (A.jointLog B 1 (1 - s))

/-- The remainder, divided by the four determinants of the single dipoles. -/
def reduced : ℂ := A.channel B 0 (-(A.exchange B * B.exchange A)) + A.channel B 1 0

theorem ends_eq : A.ends = dipole A.motion (shell_length A.shell) := by
  simp [ends, endpoint, dipole, upright, neg_div]

theorem kick_eq : dipoleKick (dataPhase s) A.ends = A.kick s := by
  rw [ends_eq, dipole, (isPhase_dataPhase s).central.kick_motion]; /-> ⊢ (fun z => dipoleKick (dataPhase s) (upright (shell_length A.shell)) ((AffineIsometryEquiv.symm A.motion) z)) = A.kick s -/ rfl

theorem isKick : IsKick (A.kick s) := A.kick_eq s ▸ (isPhase_dataPhase s).isKick _

theorem seaDet_kick : seaDet 1 (A.kick s) = seaDet 1 (shellKick s A.shell) := by
  have := Growth.seaMoment_comp_motion A.motion.symm
    (isOdd_shellKick s A.shell).1.integrable ![] ![]
  --> this : seaMoment 1 (fun x => shellKick s A.shell ((AffineIsometryEquiv.symm A.motion) x)) ![] ![] = seaMoment 1 (shellKick s A.shell) (fun x => (AffineIsometryEquiv.symm A.motion) (![] x)) fun x => (AffineIsometryEquiv.symm A.motion) (![] x)
  rwa [Matrix.empty_eq fun _ => A.motion.symm _] at this

variable {A B s} (h : SeaChecks) (hA : A.shell < shell_count)
include h hA

theorem weak (s : ℕ) (hs : s < 2 := by omega) : IsWeakKick 1 (A.kick s) :=
  isWeakKick_motion _ (h.shell hA s).1.weak.1

theorem hole_eq : A.hole e = seaInverse 1 (A.kick 0) (freeHole (A.endpoint e)) := by
  rw [endpoint, ← transport_freeHole]
  --> ⊢ A.hole e = (seaInverse 1 (A.kick 0)) ((transport A.motion) (freeHole (onAxis ((-1) ^ e * (shell_length A.shell / 2)))))
  exact (Growth.isTransported_seaInverse _ (h.shell hA 0).1.weak.1 _).symm

theorem entry_eq : A.entry = ownEntry dataPhase (upright (shell_length A.shell)) :=
  (Growth.green_motion _ _ _ (h.shell hA 0).1.weak.1).trans
    (by simp [ownEntry, shellKick, upright, neg_div])

theorem isMild : IsMild dataPhase A.ends :=
  A.ends_eq ▸ (isMild_motion isPhase_dataPhase _ _).2 (h.isMild hA)

/-- **The formula for the remainder.** -/
theorem remainder_eq (hB : B.shell < shell_count)
    (joint : ∀ s < 2, ∀ t < 2, IsWeakKick 1 fun z => A.kick s z * B.kick t z) :
    remainder dataPhase A.ends B.ends = seaDet 1 (A.kick 0) * seaDet 1 (A.kick 1) *
      (seaDet 1 (B.kick 0) * seaDet 1 (B.kick 1)) * A.reduced B := by
  have nonzero {u} (h : IsWeakKick 1 u) := norm_pos_iff.1 h.norm_seaDet_pos
  --> nonzero : ∀ {u : Space → ℂ}, IsWeakKick 1 u → seaDet 1 u ≠ 0
  have single (s) (hs : s < 2) : seaDet 1 (A.kick s) ≠ 0 ∧ seaDet 1 (B.kick s) ≠ 0 :=
    ⟨nonzero (weak h hA s), nonzero (weak h hB s)⟩
  have logs (s t) (hs : s < 2) (ht : t < 2) :
      (A.jointLog B s t).exp = 1 + pairSeries (A.kick s) (B.kick t) := by
    rw [jointLog, Complex.exp_add, Complex.exp_log, mul_div_cancel₀ _ (Complex.exp_ne_zero _)]
    --> ⊢ (1 + pairSeries (A.kick s) (B.kick t)) / Complex.exp (A.pair B s t) ≠ 0
    simp [pairSeries, single s hs, single t ht, nonzero (joint s hs t ht)]
  have phase (s) :
      cis (dataPhase s (B.endpoint 0 - A.endpoint 0) - dataPhase s (B.endpoint 1 - A.endpoint 1)) =
        A.mutualPhase B s := by
    simp only [mutualPhase, (isPhase_dataPhase s).central.comm (B.endpoint _), cis,
      ← Complex.exp_conj, ← Complex.exp_add]
    --> ⊢ Complex.exp (↑(dataPhase s (A.endpoint 0 - B.endpoint 0) - dataPhase s (A.endpoint 1 - B.endpoint 1)) * Complex.I) = Complex.exp (↑(dataPhase s (A.endpoint 0 - B.endpoint 0)) * Complex.I + (starRingEnd ℂ) (↑(dataPhase s (A.endpoint 1 - B.endpoint 1)) * Complex.I))
    simp [add_mul, sub_eq_add_neg]
  have tips (A : ShellDipole) : A.ends.1 = A.endpoint 0 ∧ A.ends.2 = A.endpoint 1 := ⟨rfl, rfl⟩
  obtain ⟨⟨_, _⟩, _, _⟩ := And.intro (single 0 two_pos) (single 1 one_lt_two)
  --> left✝¹ : seaDet 1 (A.kick 0) ≠ 0;  right✝¹ : seaDet 1 (B.kick 0) ≠ 0;  left✝ : seaDet 1 (A.kick 1) ≠ 0
  --> right✝ : seaDet 1 (B.kick 1) ≠ 0
  have := Complex.ofReal_ne_zero.2 ν_pos.ne'
  -- By Cramer's rule, each moment is a determinant times a minor of entries. The rest is algebra.
  --> this : ↑Growth.ν ≠ 0
  simp [remainder, longRange, throughSeas, isMild h hA, isMild h hB, coherence, correlation,
    kickedConnected, kickedGamma₂, kickedGamma₁, bySpins, kick_eq, tips, seaMoment_eq_det_green,
    joint, weak h hA 0, weak h hB 0, Matrix.det_fin_two, phase, reduced, channel, bracket, logs,
    direct, exchange, entry, pair, pairSeries, sum_range_succ, mul_comm (B.kick _ _)]
  field

end ShellDipole

/-- A function that may enclose what the overlaps miss of a term, or else returns 0. -/
abbrev Refiner := (term tilt lean turn x y z first second slip hint : ℕ) → ℕ

/-- Whenever `F` returns a patch, this contains what the overlaps miss, for dipoles of the shells
`a` and `b`. It is given their three angles, the vector between their middles, and the echoes of the
two holes. The hint may be anything. -/
def Refines (F : Refiner) (a b : ℕ) : Prop :=
  ∀ {term tilt lean turned x y z first second slip : ℕ} {θ θ' φ r} (hint : ℕ) (A B : ShellDipole),
    term < 14 → A.shell = a ∧ B.shell = b →
    A.IsAt r (polarRotation θ 0 Dir.up) ∧ B.IsAt 0 (polarRotation θ' φ Dir.up) →
    Disc tilt 22 (cis θ) ∧ Disc lean 22 (cis θ') ∧ Disc turned 22 (cis φ) →
    (∀ i, |(![x, y, z] i : ℕ) - 2 ^ 24 * (r i + 1024)| ≤ 1) →
    Disc first slip (A.echoOf B term 0) ∧ Disc second slip (A.echoOf B term 1) →
    letI p := F term tilt lean turned x y z first second slip hint
    0 < p → Patch p (A.missed B term)

end Jellium.Sharp.LeadingOrder

end

end Jellium.Upper.Sharp.LeadingOrder.Terms

section Jellium.Upper.Sharp.LeadingOrder.Place

/-!
# The distances of the ends, in fixed point

Both grids place two dipoles by three angles and the vector between their middles. We follow the
rounding from these to the four distances between an end of one and an end of the other.

Lengths have the unit `2⁻²⁴`, and coordinates also an offset of 1024. The main statement is
`IsPlace.isSquared`.
-/

open Numerics Real Jellium.Math Jellium.Sharp.Sea

noncomputable section

namespace Jellium.Sharp.LeadingOrder

/-- `n` is the length `t`, to within `δ` units. -/
def IsLength (n : ℕ) (t δ : ℝ) : Prop := |n - 2 ^ 24 * t| ≤ δ

/-- `n` is the coordinate `t`, to within `δ` units. -/
abbrev IsCoordinate (n : ℕ) (t δ : ℝ) : Prop := IsLength n (t + 1024) δ

/-- In units of `2⁻⁴⁴`, `n` is the square of a number that is close to the distance `r`. -/
def IsSquared (n : ℕ) (r : ℝ) : Prop := |√(n / 2 ^ 44) - r| ≤ 1 / 2 ^ 18

/-- These words describe the axes `direction c 0` and `direction c' φ`, and the vector `r`. -/
structure IsPlace (tilt lean turn x y z : ℕ) (c c' φ : ℝ) (r : Space) : Prop where
  heights : |c| ≤ 1 ∧ |c'| ≤ 1
  tilt : Disc tilt 6 ⟨c, √(1 - c ^ 2)⟩
  lean : Disc lean 6 ⟨c', √(1 - c' ^ 2)⟩
  turn : Disc turn 6 ⟨cos φ, sin φ⟩
  middle : IsCoordinate x (r 0) 1 ∧ IsCoordinate y (r 1) 1 ∧ IsCoordinate z (r 2) 1

variable {n a b e f q i tilt lean turn x y z : ℕ} {s t δ c c' φ : ℝ} {r : Space}

theorem abs_sine_le (c : ℝ) : |√(1 - c ^ 2)| ≤ 1 := by simp [abs_of_nonneg, sq_nonneg]

theorem disc_angle (hs : |s| ≤ 1) (ht : |t| ≤ 1) : Disc (light_word s t) 6 ⟨s, t⟩ :=
  disc_word (z := ⟨s, t⟩) ((norm_le_of_parts hs ht).trans (by norm_num))

theorem disc_tilt (hi : i < grid_tilts q) (h : |grid_height q i| ≤ 1) :
    Disc (light_tilt q i) 6 ⟨grid_height q i, √(1 - grid_height q i ^ 2)⟩ := by
  rw [light_tilt, ite_eq_left hi]; /-> ⊢ Disc (light_word (grid_height q i) √(1 - grid_height q i ^ 2)) 6 … -/ exact disc_angle h (abs_sine_le _)

theorem disc_turn (hi : i < n) :
    Disc (light_turn n i) 6 ⟨cos (midNode (π / n) i), sin (midNode (π / n) i)⟩ := by
  rw [light_turn, ite_eq_left hi]; /-> ⊢ Disc (light_word (cos (π / ↑n * (1 / 2 + ↑i))) (sin (π / ↑n * (1 / 2 + ↑i)))) 6 … -/ exact disc_angle (abs_cos_le_one _) (abs_sin_le_one _)

theorem isLength_round (lo : 0 ≤ t) (hi : t ≤ 2 ^ 23) (eq : s = 2 ^ 24 * t := by ring) :
    IsLength (light_round s) t 1 :=
  eq ▸ (abs_round_sub_le (by positivity) (by linarith)).trans (by norm_num)

theorem isCoordinate_round (h : |t| ≤ 1024) : IsCoordinate (light_coordinate t) t 1 :=
  isLength_round (by linarith [abs_le.1 h]) (by linarith [abs_le.1 h])

/-- Multiplying a length by a sine or cosine adds three units to its error. -/
theorem IsLength.along (h : IsLength n t δ) (he : e < 2) (ht : |t| ≤ 64) (hδ : δ ≤ 9) (hs : |s| ≤ 1)
    (lane : |s - (a / 2 ^ 29 - 4)| ≤ 6 / 2 ^ 32) :
    IsCoordinate (light_along e n a) ((-1) ^ e * (t * s)) (δ + 3) := by
  have size : |(n : ℝ)| ≤ 2 ^ 30 + 9 := by rw [n.abs_cast]; /-> ⊢ ↑n ≤ 2 ^ 30 + 9 -/ linarith [abs_le.1 h, abs_le.1 ht]
  have := abs_le.1 (abs_mul_le size lane)
  --> this : -((2 ^ 30 + 9) * (6 / 2 ^ 32)) ≤ ↑n * (s - (↑a / 2 ^ 29 - 4)) ∧ ↑n * (s - (↑a / 2 ^ 29 - 4)) ≤ (2 ^ 30 + 9) * (6 / 2 ^ 32)
  have := abs_le.1 (abs_mul_le h hs)
  --> this : -(δ * 1) ≤ (↑n - 2 ^ 24 * t) * s ∧ (↑n - 2 ^ 24 * t) * s ≤ δ * 1
  have := abs_le.1 (abs_mul_le ht hs)
  --> this : -(64 * 1) ≤ t * s ∧ t * s ≤ 64 * 1
  have round := div_bounds (n * a) (d := 0x20000000) (by simp)
  --> round : ↑536870912 * ↑(n * a / 536870912) ≤ ↑(n * a) ∧ ↑(n * a) < ↑536870912 * (↑(n * a / 536870912) + 1)
  push_cast at round
  --> round : 536870912 * ↑(n * a / 536870912) ≤ ↑n * ↑a ∧ ↑n * ↑a < 536870912 * (↑(n * a / 536870912) + 1)
  interval_cases e <;> simp only [IsLength, light_along, ↓reduceIte, one_ne_zero, cast_tsub] <;>
    push_cast <;> rw [max_eq_left (by linarith), abs_le] <;> constructor <;> linarith

theorem Disc.parts (h : Disc x 6 ⟨s, t⟩) :
    |s - (light_re x / 2 ^ 29 - 4)| ≤ 6 / 2 ^ 32 ∧ |t - (light_im x / 2 ^ 29 - 4)| ≤ 6 / 2 ^ 32 :=
  ⟨(Complex.abs_re_le_norm _).trans h.le, (Complex.abs_im_le_norm _).trans h.le⟩

theorem isLength_gap (h : |(a - b : ℝ) - 2 ^ 24 * t| ≤ 28) :
    IsLength (4 * (light_gap a b / 4)) |t| 32 := by
  have close := abs_le.1 ((abs_abs_sub_abs_le _ _).trans h)
  --> close : -28 ≤ |↑a - ↑b| - |2 ^ 24 * t| ∧ |↑a - ↑b| - |2 ^ 24 * t| ≤ 28
  have round := div_bounds (light_gap a b) four_pos
  --> round : ↑4 * ↑(light_gap a b / 4) ≤ ↑(light_gap a b) ∧ ↑(light_gap a b) < ↑4 * (↑(light_gap a b / 4) + 1)
  norm_num [cast_gap, IsLength] at round close ⊢
  --> round : 4 * ↑(light_gap a b / 4) ≤ |↑a - ↑b| ∧ |↑a - ↑b| < 4 * (↑(light_gap a b / 4) + 1)
  --> close : 16777216 * |t| ≤ |↑a - ↑b| + 28 ∧ |↑a - ↑b| ≤ 28 + 16777216 * |t|
  --> ⊢ |4 * ↑(light_gap a b / 4) - 16777216 * |t|| ≤ 32
  exact abs_le.2 ⟨by linarith, by linarith⟩

/-- A squared length, from the rounded moduli of three components. -/
theorem isSquared_sum (hx : IsLength (4 * x) |r 0| 32) (hy : IsLength (4 * y) |r 1| 32)
    (hz : IsLength (4 * z) |r 2| 32) : IsSquared (x * x + y * y + z * z) ‖r‖ := by
  let u : Space := .toLp 2 fun i => (![x, y, z] i : ℕ) / 2 ^ 22
  let v : Space := .toLp 2 fun i => |r i|
  have near (i) : ‖(u - v) i‖ ≤ 1 / 2 ^ 19 := by
    have close : IsLength (4 * ![x, y, z] i) |r i| 32 := by fin_cases i <;> assumption
    norm_num [IsLength, u, v] at close ⊢
    --> close : |4 * ↑(![x, y, z] i) - 16777216 * |r.ofLp i|| ≤ 32
    --> ⊢ |↑(![x, y, z] i) / 4194304 - |r.ofLp i|| ≤ 1 / 524288
    exact abs_le.2 ⟨by linarith [abs_le.1 close], by linarith [abs_le.1 close]⟩
  have key : |‖u‖ - ‖v‖| ≤ 1 / 2 ^ 18 := by
    grw [abs_norm_sub_norm_le, EuclideanSpace.norm_eq, sqrt_le_left (by positivity),
      Fin.sum_univ_three, near, near, near]
    --> ⊢ (1 / 2 ^ 19) ^ 2 + (1 / 2 ^ 19) ^ 2 + (1 / 2 ^ 19) ^ 2 ≤ (1 / 2 ^ 18) ^ 2
    norm_num
  simp only [IsSquared, EuclideanSpace.norm_eq, u, v, norm_eq_abs, sq_abs,
    Fin.sum_univ_three] at key ⊢
  --> key : |√((↑(![x, y, z] 0) / 2 ^ 22) ^ 2 + (↑(![x, y, z] 1) / 2 ^ 22) ^ 2 + (↑(![x, y, z] 2) / 2 ^ 22) ^ 2) - √(r.ofLp 0 ^ 2 + r.ofLp 1 ^ 2 + r.ofLp 2 ^ 2)| ≤ 1 / 2 ^ 18
  --> ⊢ |√(↑(x * x + y * y + z * z) / 2 ^ 44) - √(r.ofLp 0 ^ 2 + r.ofLp 1 ^ 2 + r.ofLp 2 ^ 2)| ≤ 1 / 2 ^ 18
  convert key using 4
  --> ⊢ ↑(x * x + y * y + z * z) / 2 ^ 44 = (↑(![x, y, z] 0) / 2 ^ 22) ^ 2 + (↑(![x, y, z] 1) / 2 ^ 22) ^ 2 + (↑(![x, y, z] 2) / 2 ^ 22) ^ 2
  simp; /-> ⊢ (↑x * ↑x + ↑y * ↑y + ↑z * ↑z) / 2 ^ 44 = (↑x / 2 ^ 22) ^ 2 + (↑y / 2 ^ 22) ^ 2 + (↑z / 2 ^ 22) ^ 2 -/ ring

/-- The distance from end `e` of the dipole of shell `a` to end `f` of that of shell `b`. -/
theorem IsPlace.isSquared (h : IsPlace tilt lean turn x y z c c' φ r) (he : e < 2) (hf : f < 2)
    (ha : shell_length a ∈ Set.Icc 0 128) (hb : shell_length b ∈ Set.Icc 0 128) :
    IsSquared (light_square e f (light_half a) (light_half b) tilt lean turn x y z)
      ‖r + ((-1) ^ e * (shell_length a / 2)) • direction c 0 -
        ((-1) ^ f * (shell_length b / 2)) • direction c' φ‖ := by
  have half {a} (h : shell_length a ∈ Set.Icc 0 128) :
      IsLength (light_half a) (shell_length a / 2) 1 ∧ |shell_length a / 2| ≤ 64 := by
    obtain ⟨_, _⟩ := h
    --> h : IsPlace tilt lean turn x y z c c' φ r;  left✝ : 0 ≤ shell_length a;  right✝ : shell_length a ≤ 128
    exact ⟨isLength_round (by linarith) (by linarith), abs_le.2 ⟨by linarith, by linarith⟩⟩
  obtain ⟨⟨first, short⟩, second, short'⟩ := And.intro (half ha) (half hb)
  --> first : IsLength (light_half a) (shell_length a / 2) 1;  short : |shell_length a / 2| ≤ 64
  --> second : IsLength (light_half b) (shell_length b / 2) 1;  short' : |shell_length b / 2| ≤ 64
  unfold light_square
  extract_lets across
  -- We first project the second dipole on the horizontal plane.
  --> across : ℕ  ⊢ IsSquared (a✝ * a✝ + b✝ * b✝ + c✝ * c✝) …
  have side : IsLength across (shell_length b / 2 * √(1 - c' ^ 2)) 4 := by
    have := abs_le.1 (second.along two_pos short' (by simp) (abs_sine_le c') h.lean.parts.2)
    --> this : -(1 + 3) ≤ ↑(light_along 0 (light_half b) (light_im lean)) - 2 ^ 24 * ((-1) ^ 0 * (shell_length b / 2 * √(1 - c' ^ 2)) + 1024) ∧ ↑(light_along 0 (light_half b) (light_im lean)) - 2 ^ 24 * ((-1) ^ 0 * (shell_length b / 2 * √(1 - c' ^ 2)) + 1024) ≤ 1 + 3
    have := mul_nonneg hb.1 (sqrt_nonneg (1 - c' ^ 2))
    --> this : 0 ≤ shell_length b * √(1 - c' ^ 2)
    rw [IsLength, cast_tsub, abs_le, max_def]
    --> ⊢ -4 ≤ (if ↑(light_along 0 (light_half b) (light_im lean)) - ↑17179869184 ≤ 0 then 0 else ↑(light_along 0 (light_half b) (light_im lean)) - ↑17179869184) - 2 ^ 24 * … ∧ (if ↑(light_along 0 (light_half b) (light_im lean)) - ↑17179869184 ≤ 0 then 0 else ↑(light_along 0 (light_half b) (light_im lean)) - ↑17179869184) - 2 ^ 24 * (shell_length b / 2 * √(1 - c' ^ 2)) ≤ 4
    push_cast
    --> ⊢ -4 ≤ (if … - 17179869184 ≤ 0 then 0 else … - 17179869184) - … ∧ (if … - 17179869184 ≤ 0 then 0 else … - 17179869184) - … ≤ 4
    split_ifs <;> constructor <;> linarith
  -- Then we bound the error of each of the five products, and add up for each axis.
  have narrow := (abs_mul_le short' (abs_sine_le c')).trans_eq (mul_one _)
  --> narrow : |shell_length b / 2 * √(1 - c' ^ 2)| ≤ 64
  have := abs_le.1 (first.along he short (by simp) h.heights.1 h.tilt.parts.1)
  --> this : -(1 + 3) ≤ ↑(light_along e (light_half a) (light_re tilt)) - 2 ^ 24 * ((-1) ^ e * (shell_length a / 2 * c) + 1024) ∧ ↑(light_along e (light_half a) (light_re tilt)) - 2 ^ 24 * ((-1) ^ e * (shell_length a / 2 * c) + 1024) ≤ 1 + 3
  have := abs_le.1 (first.along he short (by simp) (abs_sine_le c) h.tilt.parts.2)
  --> this : -(1 + 3) ≤ ↑(light_along e (light_half a) (light_im tilt)) - 2 ^ 24 * ((-1) ^ e * (shell_length a / 2 * √(1 - c ^ 2)) + 1024) ∧ ↑(light_along e (light_half a) (light_im tilt)) - 2 ^ 24 * ((-1) ^ e * (shell_length a / 2 * √(1 - c ^ 2)) + 1024) ≤ 1 + 3
  have := abs_le.1 (second.along hf short' (by simp) h.heights.2 h.lean.parts.1)
  --> this : -(1 + 3) ≤ ↑(light_along f (light_half b) (light_re lean)) - 2 ^ 24 * ((-1) ^ f * (shell_length b / 2 * c') + 1024) ∧ ↑(light_along f (light_half b) (light_re lean)) - 2 ^ 24 * ((-1) ^ f * (shell_length b / 2 * c') + 1024) ≤ 1 + 3
  have := abs_le.1 (side.along hf narrow (by norm_num) (abs_cos_le_one φ) h.turn.parts.1)
  --> this : -(4 + 3) ≤ ↑(light_along f across (light_re turn)) - 2 ^ 24 * ((-1) ^ f * (shell_length b / 2 * √(1 - c' ^ 2) * cos φ) + 1024) ∧ ↑(light_along f across (light_re turn)) - 2 ^ 24 * ((-1) ^ f * (shell_length b / 2 * √(1 - c' ^ 2) * cos φ) + 1024) ≤ 4 + 3
  have := abs_le.1 (side.along hf narrow (by norm_num) (abs_sin_le_one φ) h.turn.parts.2)
  --> this : -(4 + 3) ≤ ↑(light_along f across (light_im turn)) - 2 ^ 24 * ((-1) ^ f * (shell_length b / 2 * √(1 - c' ^ 2) * sin φ) + 1024) ∧ ↑(light_along f across (light_im turn)) - 2 ^ 24 * ((-1) ^ f * (shell_length b / 2 * √(1 - c' ^ 2) * sin φ) + 1024) ≤ 4 + 3
  have middle := h.middle
  --> middle : IsCoordinate x (r.ofLp 0) 1 ∧ IsCoordinate y (r.ofLp 1) 1 ∧ IsCoordinate z (r.ofLp 2) 1
  simp only [IsLength, abs_le] at middle
  --> middle : (-1 ≤ ↑x - 2 ^ 24 * (r.ofLp 0 + 1024) ∧ ↑x - 2 ^ 24 * (r.ofLp 0 + 1024) ≤ 1) ∧ (-1 ≤ ↑y - 2 ^ 24 * (r.ofLp 1 + 1024) ∧ ↑y - 2 ^ 24 * (r.ofLp 1 + 1024) ≤ 1) ∧ -1 ≤ ↑z - 2 ^ 24 * (r.ofLp 2 + 1024) ∧ ↑z - 2 ^ 24 * (r.ofLp 2 + 1024) ≤ 1
  apply isSquared_sum <;> apply isLength_gap <;> simp [direction, abs_le] <;> constructor <;>
    linarith

end Jellium.Sharp.LeadingOrder

end

end Jellium.Upper.Sharp.LeadingOrder.Place

section Jellium.Upper.Sharp.LeadingOrder.Lookup

/-!
# Functions of the distance of two ends

We interpolate them linearly in the squared distance. The error depends on the first two
derivatives. For a phase we bound these by Taylor's theorem, and for a potential by monotony.

The main statement is `LookupChecks.disc_look`.
-/

open Finset Numerics Real Jellium.Math Jellium.Kick Jellium.Sharp.Sea
open Complex (I)
open scoped Nat

noncomputable section

namespace Jellium.Sharp.LeadingOrder

/-- The three curves that we look up, by the squared distance: `exp (i J)` for both phases, and the
middle range of the repulsion. -/
def curve (f : ℕ) (t : ℝ) : ℂ := if f < 2 then cis (phase_value 0 f t) else move_middle t

/-- The assertion of `Lookups.py`. -/
structure LookupChecks : Prop where
  orders : 3 ≤ series_orders
  core : 0.3 ≤ shell_core
  blur : 0.3 ≤ move_blur

/-- On the set `s`, the first two derivatives of `F` are at most `a` and `b`. -/
def Bends (F : ℝ → ℂ) (s : Set ℝ) (a b : ℝ) : Prop :=
  ∃ F' F'' : ℝ → ℂ,
    (∀ t, HasDerivAt F (F' t) t ∧ HasDerivAt F' (F'' t) t) ∧ ∀ t ∈ s, ‖F' t‖ ≤ a ∧ ‖F'' t‖ ≤ b

variable {s : Set ℝ} {a b x y t θ σ M : ℝ} {N f n : ℕ}

/-- The error of linear interpolation between `x` and `x + c`, at a point that is `δ` off. -/
theorem Bends.interpolate {F : ℝ → ℂ} {c δ : ℝ} (h : Bends F s a b) (hs : Convex ℝ s) (hx : x ∈ s)
    (hy : x + c ∈ s) (ht : t ∈ s) (hθ : θ ∈ Set.Icc 0 1) (near : |t - (x + θ * c)| ≤ δ) :
    ‖F t - ((1 - θ) • F x + θ • F (x + c))‖ ≤ a * δ + b * c ^ 2 / 8 := by
  obtain ⟨F', F'', chain, le⟩ := h
  --> F' F'' : ℝ → ℂ;  chain : ∀ (t : ℝ), HasDerivAt F (F' t) t ∧ HasDerivAt F' (F'' t) t
  --> le : ∀ t ∈ s, ‖F' t‖ ≤ a ∧ ‖F'' t‖ ≤ b
  have inside : x + θ * c ∈ s := hs.add_smul_mem hx hy hθ
  set p := x + θ * c with hp
  have taylor {y} (hy : y ∈ s) : ‖F p + (y - p) • F' p - F y‖ ≤ (y - p) ^ 2 / 2 * b := by
    simpa [sum_range_succ, norm_sub_rev] using
      norm_sub_taylor_le (N := 2) (F := ([F, F'].getD · F''))
        (fun k hk t => by interval_cases k; exacts [(chain t).1, (chain t).2]) hs inside hy
        fun t ht => (le t ht).2
  have moved := hs.norm_image_sub_le_of_norm_hasDerivWithin_le
    (fun t _ => (chain t).1.hasDerivWithinAt) (fun t ht => (le t ht).1) inside ht
  --> moved : ‖F t - F p‖ ≤ a * ‖t - p‖
  have := (norm_nonneg _).trans (le t ht).1
  --> this : 0 ≤ a
  have := (norm_nonneg _).trans (le t ht).2
  --> this : 0 ≤ b
  grw [show F t - ((1 - θ) • F x + θ • F (x + c)) =
        F t - F p + (1 - θ) • (F p + (x - p) • F' p - F x) +
          θ • (F p + (x + c - p) • F' p - F (x + c)) by rw [hp]; /-> ⊢ … = F t - F (x + θ * c) + (1 - θ) • (F (x + θ * c) + (x - (x + θ * c)) • F' (x + θ * c) - F x) + θ • (F (x + θ * c) + (x + c - (x + θ * c)) • F' (x + θ * c) - F (x + c)) -/ module,
    norm_add₃_le, norm_smul, norm_smul, taylor hx, taylor hy, moved, norm_eq_abs, near,
    norm_of_nonneg hθ.1, norm_of_nonneg (sub_nonneg.2 hθ.2), hp]
  --> ⊢ a * δ + (1 - θ) * ((x - (x + θ * c)) ^ 2 / 2 * b) + θ * ((x + c - (x + θ * c)) ^ 2 / 2 * b) ≤ a * δ + b * c ^ 2 / 8
  linarith [show 0 ≤ b * (c * (2 * θ - 1)) ^ 2 by positivity]

/-! ### The derivatives of the curves -/

theorem hasDerivAt_phase (o e : ℕ) (t : ℝ) :
    HasDerivAt (fun t => (phase_value o e t : ℂ)) (phase_value (o + 1) e t) t := by
  simpa only [phase_value_eq] using (hasDerivAt_phaseOfSq o e t).comp_ofReal

/-- The best of three Gaussian envelopes for the last derivative of a series. -/
theorem abs_series_le_roof (n : ℕ) (hx : 0 ≤ x) (h : x ≤ t) :
    |series_value (series_orders - 1) n t| ≤ light_roof n x := by
  have bound (i : ℕ) (hl : (0.5 / 4 ^ i : ℝ) ∈ Set.Ioo 0 1) :
      |series_value (series_orders - 1) n t| ≤
        light_height n i * exp (-(0.5 / 4 ^ i * x) / (2 * series_width n ^ 2)) := by
    have ht := hx.trans h
    --> ht : 0 ≤ t
    have := (dataSeries (series_orders - 1) n).height_nonneg hl
    --> this : 0 ≤ (dataSeries (series_orders - 1) n).height (0.5 / 4 ^ i)
    grw [← norm_eq_abs, ← Complex.norm_real, series_value_eq, light_height, series_height_eq,
      Series.norm_ofSq_le _ (x := √t) (y := 0) (by simp [IsSquareOf, ht, abs_of_nonneg]) hl, h]
    --> ⊢ (dataSeries (series_orders - 1) n).height (0.5 / 4 ^ i) * rexp ((0 ^ 2 / (0.5 / 4 ^ i) - 0.5 / 4 ^ i * √t ^ 2) / (2 * (dataSeries (series_orders - 1) n).width ^ 2)) ≤ (dataSeries (series_orders - 1) n).height (0.5 / 4 ^ i) * rexp (-(0.5 / 4 ^ i * t) / (2 * series_width n ^ 2))
    simp [ht, dataSeries]
  exact le_min (bound 0 (by norm_num)) (le_min (bound 1 (by norm_num)) (bound 2 (by norm_num)))

/-- Derivative number `o` of a phase, at the squares within `a` of `x`. -/
theorem abs_phase_le {o : ℕ} (ho : o + N = series_orders - 1) (hx : 0 ≤ x)
    (ht : t ∈ Set.Icc (max 0 (x - a)) (x + a)) :
    |phase_value o f t| ≤ ∑ j ∈ range N, a ^ j / j ! * |phase_value (o + j) f x| +
      a ^ N / N ! * ∑ k ∈ range (phase_size f), light_roof (phase_first f + k) (max 0 (x - a)) := by
  have near : |t - x| ≤ a := by grind
  have roof (t) (h : max 0 (x - a) ≤ t) : ‖(phase_value (o + N) f t : ℂ)‖ ≤
      ∑ k ∈ range (phase_size f), light_roof (phase_first f + k) (max 0 (x - a)) := by
    rw [Complex.norm_real, ho]
    --> ⊢ ‖phase_value (series_orders - 1) f t‖ ≤ …
    exact norm_sum_le_of_le _ fun k _ => abs_series_le_roof _ (le_max_left _ _) h
  have taylor := norm_sub_taylor_le (F := fun k t => phase_value (o + k) f t) (x := x)
    (fun k _ => hasDerivAt_phase _ f) (convex_Ici (max 0 (x - a))) (by grind) ht.1 roof
  --> taylor : ‖↑(phase_value (o + 0) f t) - ∑ k ∈ range N, ((t - x) ^ k / ↑k !) • ↑(phase_value (o + k) f x)‖ ≤ |t - x| ^ N / ↑N ! * ∑ k ∈ range (phase_size f), light_roof (phase_first f + k) (max 0 (x - a))
  have := (norm_nonneg _).trans (roof t ht.1)
  --> this : 0 ≤ ∑ k ∈ range (phase_size f), light_roof (phase_first f + k) (max 0 (x - a))
  grw [← norm_sub_norm_le, norm_sum_le] at taylor
  --> taylor : ‖↑(phase_value (o + 0) f t)‖ - ∑ i ∈ range N, ‖((t - x) ^ i / ↑i !) • ↑(phase_value (o + i) f x)‖ ≤ …
  simp only [norm_smul, Complex.norm_real, norm_div, norm_pow, norm_eq_abs, Nat.abs_cast,
    sub_le_iff_le_add'] at taylor
  --> taylor : |phase_value (o + 0) f t| ≤ ∑ x_1 ∈ range N, |t - x| ^ x_1 / ↑x_1 ! * |phase_value (o + x_1) f x| + …
  exact taylor.trans (by gcongr)

theorem bends_phase (h : ∀ t ∈ s, |phase_value 1 f t| ≤ a ∧ |phase_value 2 f t| ≤ b) :
    Bends (fun t => cis (phase_value 0 f t)) s a (b + a ^ 2) := by
  have inner (o t) := (hasDerivAt_phase o f t).mul_const I
  --> inner : ∀ (o : ℕ) (t : ℝ), HasDerivAt (fun y => ↑(phase_value o f y) * I) (↑(phase_value (o + 1) f t) * I) t
  refine ⟨_, _, fun t => ⟨(inner 0 t).cexp, (inner 0 t).cexp.mul (inner 1 t)⟩, fun t ht => ?_⟩
  --> t : ℝ;  ht : t ∈ s
  --> ⊢ ‖Complex.exp (↑(phase_value 0 f t) * I) * (↑(phase_value (0 + 1) f t) * I)‖ ≤ a ∧ ‖Complex.exp (↑(phase_value 0 f t) * I) * (↑(phase_value (0 + 1) f t) * I) * (↑(phase_value (0 + 1) f t) * I) + Complex.exp (↑(phase_value 0 f t) * I) * (↑(phase_value (1 + 1) f t) * I)‖ ≤ b + a ^ 2
  obtain ⟨first, second⟩ := h t ht
  --> first : |phase_value 1 f t| ≤ a;  second : |phase_value 2 f t| ≤ b
  grw [norm_add_le, ← first, ← second]
  --> ⊢ … ≤ |phase_value 1 f t| ∧ ‖…‖ + ‖…‖ ≤ |phase_value 2 f t| + |phase_value 1 f t| ^ 2
  simp [sq, add_comm]

/-- We may differentiate Boys's function under the integral. -/
theorem hasDerivAt_boys (n : ℕ) (x : ℝ) : HasDerivAt (boys n) (-boys (n + 1) x) x := …  -- left out, as it's proved elsewhere

theorem boys_nonneg (n : ℕ) (x : ℝ) : 0 ≤ boys n x :=
  intervalIntegral.integral_nonneg zero_le_one fun t ⟨_, _⟩ => by positivity

theorem hasDerivAt_blurred (n : ℕ) (σ t : ℝ) :
    HasDerivAt (light_blurred n σ) (-light_blurred (n + 1) σ t) t :=
  (((hasDerivAt_boys n _).comp t ((hasDerivAt_id' t).div_const (σ ^ 2))).const_mul _).congr_deriv
    (by rw [light_blurred]; /-> ⊢ 2 / (√π * σ) / (σ ^ 2) ^ n * (-boys (n + 1) (t / σ ^ 2) * (1 / σ ^ 2)) = -(2 / (√π * σ) / (σ ^ 2) ^ (n + 1) * boys (n + 1) (t / σ ^ 2)) -/ ring)

/-- `light_blurred n` is the modulus of derivative `n` of a blurred potential. It decreases with the
distance. -/
theorem blurred_mem (n : ℕ) (hσ : 0.3 ≤ σ) (h : x ≤ t) :
    0 ≤ light_blurred n σ t ∧ light_blurred n σ t ≤ light_blurred n σ x := by
  have pos (n t) : 0 ≤ light_blurred n σ t := mul_nonneg (by positivity) (boys_nonneg _ _)
  exact ⟨pos n t,
    antitone_of_hasDerivAt_nonpos (hasDerivAt_blurred n σ) (fun t => neg_nonpos.2 (pos _ t)) h⟩

theorem move_middle_eq (t : ℝ) :
    move_middle t = light_blurred 0 shell_core t - light_blurred 0 move_blur t := by
  simp [move_middle, move_blurred, light_blurred]

/-! ### The tables -/

/-- A convex combination of two words. -/
theorem disc_blend {p x y : ℕ} {z w : ℂ} (hp : p < 0x100000) (h : Disc x 6 z) (k : Disc y 6 w) :
    Disc (light_blend p (light_re x) (light_re y) +
        0x100000000 * light_blend p (light_im x) (light_im y)) 12
      ((1 - p / 2 ^ 20 : ℝ) • z + (p / 2 ^ 20 : ℝ) • w) := by
  set θ : ℝ := p / 2 ^ 20 with hθ
  --> ⊢ Disc … 12 ((1 - θ) • z + θ • w)
  have lo : 0 ≤ θ := by positivity
  have hi : 0 ≤ 1 - θ := by rify at hp; /-> hp : ↑p < 1048576 -/ linarith
  have lane {a b : ℕ} (ha : a < 2 ^ 32) (hb : b < 2 ^ 32) : light_blend p a b < 2 ^ 32 ∧
      |(1 - θ) * (a / 2 ^ 29 - 4) + θ * (b / 2 ^ 29 - 4) - (light_blend p a b / 2 ^ 29 - 4)| ≤
        1 / 2 ^ 30 := by
    have := Nat.mul_le_mul_left (0x100000 - p) (show a ≤ 0xFFFFFFFF by omega)
    --> this : (1048576 - p) * a ≤ (1048576 - p) * 4294967295
    have := Nat.mul_le_mul_left p (show b ≤ 0xFFFFFFFF by omega)
    --> this : p * b ≤ p * 4294967295
    have round := div_bounds ((0x100000 - p) * a + p * b + 0x80000) (d := 0x100000) (by simp)
    --> round : ↑1048576 * ↑(((1048576 - p) * a + p * b + 524288) / 1048576) ≤ ↑((1048576 - p) * a + p * b + 524288) ∧ ↑((1048576 - p) * a + p * b + 524288) < ↑1048576 * (↑(((1048576 - p) * a + p * b + 524288) / 1048576) + 1)
    push_cast [hp.le] at round
    --> round : 1048576 * … ≤ (1048576 - ↑p) * ↑a + ↑p * ↑b + 524288 ∧ (1048576 - ↑p) * ↑a + ↑p * ↑b + 524288 < 1048576 * …
    rw [light_blend, abs_le, hθ]
    --> ⊢ ((1048576 - p) * a + p * b + 524288) / 1048576 < 2 ^ 32 ∧ -(1 / 2 ^ 30) ≤ (1 - ↑p / 2 ^ 20) * (↑a / 2 ^ 29 - 4) + ↑p / 2 ^ 20 * (↑b / 2 ^ 29 - 4) - (↑(((1048576 - p) * a + p * b + 524288) / 1048576) / 2 ^ 29 - 4) ∧ (1 - ↑p / 2 ^ 20) * (↑a / 2 ^ 29 - 4) + ↑p / 2 ^ 20 * (↑b / 2 ^ 29 - 4) - (↑(((1048576 - p) * a + p * b + 524288) / 1048576) / 2 ^ 29 - 4) ≤ 1 / 2 ^ 30
    exact ⟨by omega, by linarith, by linarith⟩
  have re := lane (lanes_lt x).1 (lanes_lt y).1
  --> re : light_blend p (light_re x) (light_re y) < 2 ^ 32 ∧ |(1 - θ) * (↑(light_re x) / 2 ^ 29 - 4) + θ * (↑(light_re y) / 2 ^ 29 - 4) - (↑(light_blend p (light_re x) (light_re y)) / 2 ^ 29 - 4)| ≤ 1 / 2 ^ 30
  have im := lane (lanes_lt x).2 (lanes_lt y).2
  --> im : light_blend p (light_im x) (light_im y) < 2 ^ 32 ∧ |(1 - θ) * (↑(light_im x) / 2 ^ 29 - 4) + θ * (↑(light_im y) / 2 ^ 29 - 4) - (↑(light_blend p (light_im x) (light_im y)) / 2 ^ 29 - 4)| ≤ 1 / 2 ^ 30
  refine Disc.widen (e := 6) (f := 6) (z := (1 - θ) • centre x + θ • centre y) ⟨?_⟩ ?_
  --> ⊢ ‖(1 - θ) • centre x + θ • centre y - centre …‖ ≤ ↑6 / 2 ^ 32
  · refine (norm_le_of_parts (δ := 1 / 2 ^ 30) ?_ ?_).trans (by norm_num)
    --> ⊢ |((1 - θ) • centre x + θ • centre y - …).re| ≤ 1 / 2 ^ 30
    · simpa [centre, lanes_eq re.1 im.1] using re.2
    --> ⊢ |((1 - θ) • centre x + θ • centre y - …).im| ≤ 1 / 2 ^ 30
    · simpa [centre, lanes_eq re.1 im.1] using im.2
  --> ⊢ ‖(1 - θ) • z + θ • w - ((1 - θ) • centre x + θ • centre y)‖ ≤ ↑6 / 2 ^ 32
  · grw [add_sub_add_comm, ← smul_sub, ← smul_sub, norm_add_le, norm_smul, norm_smul, h.le, k.le,
      norm_of_nonneg lo, norm_of_nonneg hi]
    --> ⊢ (1 - θ) * (↑6 / 2 ^ 32) + θ * (↑6 / 2 ^ 32) ≤ ↑6 / 2 ^ 32
    linarith

/-- The error of the square, from that of the distance. -/
theorem IsSquared.abs_sub_le {r : ℝ} (h : IsSquared n r) (le : n / 2 ^ 44 ≤ t) :
    |r ^ 2 - n / 2 ^ 44| ≤ (2 * √t + 1) / 0x40000 := by
  have sum : |√(n / 2 ^ 44) + r| ≤ 2 * √t + 1 := by
    have := abs_le.1 h
    --> this : -(1 / 2 ^ 18) ≤ √(↑n / 2 ^ 44) - r ∧ √(↑n / 2 ^ 44) - r ≤ 1 / 2 ^ 18
    have := sqrt_le_sqrt le
    --> this : √(↑n / 2 ^ 44) ≤ √t
    have := sqrt_nonneg (n / 2 ^ 44)
    --> this : 0 ≤ √(↑n / 2 ^ 44)
    exact abs_le.2 ⟨by linarith, by linarith⟩
  have := abs_mul_le sum h
  --> this : |(√(↑n / 2 ^ 44) + r) * (√(↑n / 2 ^ 44) - r)| ≤ (2 * √t + 1) * (1 / 2 ^ 18)
  rw [← sq_sub_sq, sq_sqrt (by positivity), abs_sub_comm] at this
  --> this : |r ^ 2 - ↑n / 2 ^ 44| ≤ (2 * √t + 1) * (1 / 2 ^ 18)
  linarith

theorem light_spot_eq (n : ℕ) : light_spot n / 8 = n / (0x10000 * 16 ^ (light_spot n % 8)) := by
  unfold light_spot; split_ifs <;> simp <;> omega

namespace LookupChecks

variable (h : LookupChecks)
include h

/-- The derivatives of both potentials are largest at the lower end. -/
theorem bends_middle (x y : ℝ) :
    Bends (move_middle ·) (.Icc x y) (light_blurred 1 shell_core x + light_blurred 1 move_blur x)
      (light_blurred 2 shell_core x + light_blurred 2 move_blur x) := by
  simp only [move_middle_eq]
  --> ⊢ Bends (fun x => ↑(light_blurred 0 shell_core x - light_blurred 0 move_blur x)) (Set.Icc x y) … …
  refine ⟨_, _, fun t => ⟨((hasDerivAt_blurred 0 _ t).sub (hasDerivAt_blurred 0 _ t)).ofReal_comp,
      ((hasDerivAt_blurred 1 _ t).neg.sub (hasDerivAt_blurred 1 _ t).neg).ofReal_comp⟩,
    fun t ht => ?_⟩
  --> t : ℝ;  ht : t ∈ Set.Icc x y
  --> ⊢ ‖↑(-light_blurred (0 + 1) shell_core t - -light_blurred (0 + 1) move_blur t)‖ ≤ light_blurred 1 shell_core x + light_blurred 1 move_blur x ∧ ‖↑(- -light_blurred (1 + 1) shell_core t - - -light_blurred (1 + 1) move_blur t)‖ ≤ light_blurred 2 shell_core x + light_blurred 2 move_blur x
  have both (n) := And.intro (blurred_mem n h.core ht.1) (blurred_mem n h.blur ht.1)
  --> both : ∀ (n : ℕ), (0 ≤ light_blurred n shell_core t ∧ light_blurred n shell_core t ≤ light_blurred n shell_core x) ∧ 0 ≤ light_blurred n move_blur t ∧ light_blurred n move_blur t ≤ light_blurred n move_blur x
  simp only [Complex.norm_real, norm_eq_abs, abs_le]
  --> ⊢ (-(light_blurred 1 shell_core x + light_blurred 1 move_blur x) ≤ -light_blurred (0 + 1) shell_core t - -light_blurred (0 + 1) move_blur t ∧ -light_blurred (0 + 1) shell_core t - -light_blurred (0 + 1) move_blur t ≤ …) ∧ -(light_blurred 2 shell_core x + light_blurred 2 move_blur x) ≤ … - … ∧ - -light_blurred (1 + 1) shell_core t - - -light_blurred (1 + 1) move_blur t ≤ …
  and_intros <;> linarith [both 1, both 2]

/-- All three curves fit into the range of a disc. -/
theorem norm_curve_le (f : ℕ) (ht : 0 ≤ t) : ‖curve f t‖ ≤ 3.9 := by
  have top {σ : ℝ} (hσ : 0.3 ≤ σ) : light_blurred 0 σ 0 ≤ 3.9 := by
    have root : 1.73 ≤ √π := le_sqrt_of_sq_le (by linarith [pi_gt_three])
    grw [show light_blurred 0 σ 0 = 2 / (√π * σ) by simp [light_blurred, boys], ← root, ← hσ]
    --> ⊢ 2 / (1.73 * 0.3) ≤ 3.9
    norm_num
  rw [curve]; split_ifs
  --> h✝ : f < 2  ⊢ ‖cis (phase_value 0 f t)‖ ≤ 3.9
  · norm_num
  --> h✝ : ¬f < 2  ⊢ ‖↑(move_middle t)‖ ≤ 3.9
  rw [Complex.norm_real, move_middle_eq, norm_eq_abs, abs_le]
  --> ⊢ -3.9 ≤ light_blurred 0 shell_core t - light_blurred 0 move_blur t ∧ light_blurred 0 shell_core t - light_blurred 0 move_blur t ≤ 3.9
  constructor <;>
    linarith [blurred_mem 0 h.core ht, blurred_mem 0 h.blur ht, top h.core, top h.blur]

theorem disc_curve (level i f : ℕ) :
    Disc (light_curve level i f) 6 (curve f (light_cell level * i)) := by
  convert disc_word (h.norm_curve_le f (t := light_cell level * i) (by rw [light_cell]; /-> ⊢ 0 ≤ 16 ^ level / 256 * ↑i -/ positivity))
  --> ⊢ light_curve level i f = light_word (curve f (light_cell level * ↑i)).re (curve f (light_cell level * ↑i)).im
  simp only [light_curve, curve]
  split_ifs <;> simp [cis]

/-- **A lookup** contains the curve at the true distance. -/
theorem disc_look {r : ℝ} (f : ℕ) (hr : IsSquared n r) :
    Disc (light_look f (light_spot n)) (light_look_slip f (light_spot n)) (curve f (r ^ 2)) := by
  have round := div_bounds n (d := 0x10000 * 16 ^ (light_spot n % 8)) (by positivity)
  --> round : ↑(65536 * 16 ^ (light_spot n % 8)) * ↑(n / (65536 * 16 ^ (light_spot n % 8))) ≤ ↑n ∧ ↑n < ↑(65536 * 16 ^ (light_spot n % 8)) * (↑(n / (65536 * 16 ^ (light_spot n % 8))) + 1)
  rw [← light_spot_eq] at round
  --> round : ↑(65536 * 16 ^ (light_spot n % 8)) * ↑(light_spot n / 8) ≤ ↑n ∧ ↑n < ↑(65536 * 16 ^ (light_spot n % 8)) * (↑(light_spot n / 8) + 1)
  generalize light_spot n = spot at round
  --> spot : ℕ
  --> round : ↑(65536 * 16 ^ (spot % 8)) * ↑(spot / 8) ≤ ↑n ∧ ↑n < ↑(65536 * 16 ^ (spot % 8)) * (↑(spot / 8) + 1)
  --> ⊢ Disc (light_look f spot) (light_look_slip f spot) (curve f (r ^ 2))
  simp only [light_look, light_look_slip]
  --> ⊢ Disc (light_blend (spot / 8 % 1048576) (light_re (light_curve (spot % 8) (spot / 8388608) f)) (light_re (light_curve (spot % 8) (spot / 8388608 + 1) f)) + 4294967296 * light_blend (spot / 8 % 1048576) (light_im (light_curve (spot % 8) (spot / 8388608) f)) (light_im (light_curve (spot % 8) (spot / 8388608 + 1) f))) (light_curve_slip (spot % 8) (spot / 33554432) f) (curve f (r ^ 2))
  have digits : spot / 8 = 0x100000 * (spot / 0x800000) + spot / 8 % 0x100000 ∧
      spot / 8 % 0x100000 < 0x100000 ∧ 4 * (spot / 0x2000000) ≤ spot / 0x800000 ∧
      spot / 0x800000 ≤ 4 * (spot / 0x2000000) + 3 := by omega
  generalize spot % 8 = level, spot / 0x800000 = i, spot / 8 % 0x100000 = p,
    spot / 0x2000000 = k at digits round
  --> level i p k : ℕ;  digits : spot / 8 = 1048576 * i + p ∧ p < 1048576 ∧ 4 * k ≤ i ∧ i ≤ 4 * k + 3
  --> round : ↑(65536 * 16 ^ level) * ↑(spot / 8) ≤ ↑n ∧ ↑n < ↑(65536 * 16 ^ level) * (↑(spot / 8) + 1)
  --> ⊢ Disc (light_blend p (light_re (light_curve level i f)) (light_re (light_curve level (i + 1) f)) + 4294967296 * light_blend p (light_im (light_curve level i f)) (light_im (light_curve level (i + 1) f))) (light_curve_slip level k f) (curve f (r ^ 2))
  obtain ⟨eq, hp, lo, hi⟩ := digits
  --> eq : spot / 8 = 1048576 * i + p;  hp : p < 1048576;  lo : 4 * k ≤ i;  hi : i ≤ 4 * k + 3
  unfold light_curve_slip
  extract_lets c middle shift reach low derivative bound slope
  --> c middle shift reach low : ℝ;  derivative bound : ℕ → ℝ;  slope : ℝ
  --> ⊢ Disc … (12 + light_slip (min 8 (slope * shift + (if f < 2 then bound 2 + slope ^ 2 else bound 2) * c ^ 2 / 8))) (curve f (r ^ 2))
  have hc : 0 < c := by simp [c, light_cell]
  -- Bounds on the derivatives, over the stretch and a margin.
  have bends : Bends (curve f) (.Icc low (middle + reach)) slope
      (if f < 2 then bound 2 + slope ^ 2 else bound 2) := by
    unfold curve
    --> ⊢ Bends (fun t => if f < 2 then cis (phase_value 0 f t) else ↑(move_middle t)) (Set.Icc low (middle + reach)) slope …
    simp only [slope, bound]
    have := h.orders
    --> this : 3 ≤ series_orders  ⊢ (long)
    split_ifs
    --> h✝ : f < 2  ⊢ (long)
    · exact bends_phase fun t ht =>
        ⟨abs_phase_le (by omega) (by positivity) ht, abs_phase_le (by omega) (by positivity) ht⟩
    --> h✝ : ¬f < 2
    --> ⊢ Bends (fun t => ↑(move_middle t)) (Set.Icc low (middle + reach)) (light_blurred 1 shell_core low + light_blurred 1 move_blur low) (light_blurred 2 shell_core low + light_blurred 2 move_blur low)
    · exact h.bends_middle _ _
  refine (disc_blend hp (h.disc_curve level i f) (h.disc_curve level (i + 1) f)).widen
    (le_trans ?_ (le_slip (min_le_of_left_le (by norm_num))))
  --> ⊢ ‖curve f (r ^ 2) - ((1 - ↑p / 2 ^ 20) • curve f (light_cell level * ↑i) + (↑p / 2 ^ 20) • curve f (light_cell level * ↑(i + 1)))‖ ≤ min 8 …
  rw [← Nat.add_one_le_iff] at hp
  --> hp : p + 1 ≤ 1048576
  rify at hp lo hi
  --> hp : ↑p + 1 ≤ 1048576;  lo : 4 * ↑k ≤ ↑i;  hi : ↑i ≤ 4 * ↑k + 3
  have hθ : (p / 2 ^ 20 : ℝ) ∈ Set.Icc 0 1 := ⟨by positivity, by linarith⟩
  refine le_min ?_ ?_
  --> ⊢ ‖curve f (r ^ 2) - ((1 - ↑p / 2 ^ 20) • curve f (light_cell level * ↑i) + (↑p / 2 ^ 20) • curve f (light_cell level * ↑(i + 1)))‖ ≤ 8
  · grw [norm_sub_le, norm_add_le, norm_smul, norm_smul, h.norm_curve_le f (sq_nonneg r),
      h.norm_curve_le f (mul_nonneg hc.le (by positivity)),
      h.norm_curve_le f (mul_nonneg hc.le (by positivity)), norm_of_nonneg hθ.1,
      norm_of_nonneg (sub_nonneg.2 hθ.2)]
    --> ⊢ 3.9 + ((1 - ↑p / 2 ^ 20) * 3.9 + ↑p / 2 ^ 20 * 3.9) ≤ 8
    linarith
  -- The true square and both ends of the cell lie within that range.
  --> ⊢ … ≤ slope * shift + …
  push_cast [eq, show (16 : ℝ) ^ level = 256 * c by simp only [c, light_cell]; ring] at round
  --> round : 65536 * (256 * c) * (1048576 * ↑i + ↑p) ≤ ↑n ∧ ↑n < 65536 * (256 * c) * (1048576 * ↑i + ↑p + 1)
  rw [← mul_le_mul_iff_right₀ hc] at hp lo hi
  --> hp : c * (↑p + 1) ≤ c * 1048576;  lo : c * (4 * ↑k) ≤ c * ↑i;  hi : c * ↑i ≤ c * (4 * ↑k + 3)
  have centred : middle = c * (4 * k + 2) := by simp [middle]
  have signs : 0 ≤ c * p ∧ 0 ≤ c * k ∧ 0 ≤ r ^ 2 := by and_intros <;> positivity
  have near := abs_le.1 (hr.abs_sub_le (t := middle + 2 * c) (by linarith))
  --> near : -((2 * √(middle + 2 * c) + 1) / 262144) ≤ r ^ 2 - ↑n / 2 ^ 44 ∧ r ^ 2 - ↑n / 2 ^ 44 ≤ (2 * √(middle + 2 * c) + 1) / 262144
  rw [Nat.cast_succ, mul_add_one]
  --> ⊢ ‖curve f (r ^ 2) - (… + (↑p / 2 ^ 20) • curve f (light_cell level * ↑i + light_cell level))‖ ≤ …
  apply bends.interpolate (x := c * i) (c := c) (convex_Icc _ _) (hθ := hθ) <;>
    simp only [Set.mem_Icc, low, reach, shift, max_le_iff, abs_le] <;> and_intros <;> linarith

end LookupChecks

end Jellium.Sharp.LeadingOrder

end

end Jellium.Upper.Sharp.LeadingOrder.Lookup

section Jellium.Upper.Sharp.LeadingOrder.Overlap

/-!
# The first approximations, from tables

Each is an overlap of two tables, up to their errors. Two more overlaps bound what a hole feels of
the other kick: the part that leaves the sea is at most the part that leaves the hole.

In formulas, `‖Q v h‖² ≤ ‖h‖² - |⟪h, v h⟫|² / ‖h‖²` for a hole `h` and a phase `v`. `pairing f g` is
the bilinear overlap `∫ f g`. The main statements are `felt_le`, `near_firstDirect`, `exists_echoes`
and `norm_pair_sub_le`.
-/

open Numerics Real Jellium.Math Jellium.Kick Jellium.Dipoles Jellium.Sharp.Sea
open Complex (I)
open scoped Shortcuts ComplexConjugate ComplexInnerProductSpace

noncomputable section

namespace Jellium.Sharp.LeadingOrder

variable {u : Space → ℂ} {k l v w v' w' : Orbital} {a b e e' μ : ℝ} {t t' p s : ℕ}

theorem bar_transport (g : RigidMotion) (v : Orbital) : bar (transport g v) = transport g (bar v) :=
  (exists_hasValues v).elim fun _ h =>
    (h.transport g).conjugate.unique (h.conjugate.transport g) fun _ => rfl

theorem bar_tableVec_of_field (h : sea_is_field t = 1) :
    bar (tableVec t) = inversion (tableVec t) :=
  (hasValues_tableVec t).conjugate.unique (hasValues_tableVec t).inversion fun z =>
    (tableFun_neg (sea_is_field_iff.1 h).1 z).symm

theorem conj_pairing (v w : Orbital) : conj (pairing v w) = pairing (bar v) (bar w) := by
  rw [pairing_comm (bar v), pairing_eq_inner, pairing_eq_inner, bar_bar, inner_conj_symm]

theorem norm_pairing_sub_le (hv : ‖v - v'‖ ≤ e) (hw : ‖w - w'‖ ≤ e') (ha : ‖v'‖ = a)
    (hb : ‖w'‖ = b) : ‖pairing v w - pairing v' w'‖ ≤ e * (b + e') + a * e' := by
  rw [← sub_add_sub_cancel _ (pairing v' w), ← sub_pairing, ← pairing_sub]
  --> ⊢ ‖pairing (v - v') w + pairing v' (w - w')‖ ≤ e * (b + e') + a * e'
  exact norm_add_le_of_le (norm_pairing_le hv (by grw [norm_le_insert' w w', hw, hb]))
    (norm_pairing_le ha.le hw)

/-- Two ways to write `ν ∫ v k (u - 1)`. -/
theorem pairing_local (hu : IsKick u) (hk : 𝐏 k = k) (v : Orbital) :
    pairing (localOp v k) (kickVec u) = pairing v (mulOp u k - k) := by
  rw [localOp_apply, pairing_mulOp _ _ (memLp_seaValue k), ← localOp_apply, localOp_kickVec hu]
  --> ⊢ pairing v (((mulOp u - 1) * 𝐏) k) = pairing v ((mulOp u) k - k)
  simp [hk]

theorem bar_densities (hk : 𝐏 k = k) (hl : 𝐏 l = l) : bar (densities k l) = densities l k := by
  have square {k} (hk : 𝐏 k = k) :
      HasValues (localOp (bar k) k) fun z => seaValue k z * conj (seaValue k z) := by
    simpa only [hk, localOp_apply] using (hasValues_seaValue k).conjugate.mul (memLp_seaValue k)
  refine (((square hk).smul _).add ((square hl).smul _)).conjugate.unique
    (((square hl).smul _).add ((square hk).smul _)) fun z => ?_
  --> z : Space
  --> ⊢ (starRingEnd ℂ) ((1 + I) / 2 * (seaValue k z * (starRingEnd ℂ) (seaValue k z)) + (1 - I) / 2 * (seaValue l z * (starRingEnd ℂ) (seaValue l z))) = (1 + I) / 2 * (seaValue l z * (starRingEnd ℂ) (seaValue l z)) + (1 - I) / 2 * (seaValue k z * (starRingEnd ℂ) (seaValue k z))
  simp [map_ofNat]; /-> ⊢ (1 + -I) / 2 * ((starRingEnd ℂ) (seaValue k z) * seaValue k z) + (1 + I) / 2 * ((starRingEnd ℂ) (seaValue l z) * seaValue l z) = … -/ ring

/-- The echo of a hole bounds how much of it leaves the sea, since subtracting a multiple of the
hole doesn't change that. -/
theorem excitation_le_scattered (hu : IsKick u) (hk : 𝐏 k = k) (lo : 0 ≤ μ) (hi : μ * ‖k‖ ^ 2 ≤ 1) :
    ‖excitation 1 u k‖ ^ 2 ≤ scattered μ ⟪k, mulOp u k - k⟫ := by
  set z := ⟪k, mulOp u k - k⟫ with hz
  --> ⊢ ‖(excitation 1 u) k‖ ^ 2 ≤ scattered μ z
  have eq : excitation 1 u k = (1 - 𝐏) (mulOp u k - k - (μ * z) • k) := by
    simp [excitation_apply, hk]
  have unitary : ‖k + (mulOp u k - k)‖ ^ 2 ≤ ‖k‖ ^ 2 := by
    grw [add_sub_cancel, (mulOp u).le_of_opNorm_le (norm_kick_le hu), one_mul]
  rw [norm_add_sq (𝕜 := ℂ), ← hz] at unitary
  --> unitary : ‖k‖ ^ 2 + 2 * RCLike.re z + ‖(mulOp u) k - k‖ ^ 2 ≤ ‖k‖ ^ 2
  grw [eq, (1 - 𝐏).le_of_opNorm_le norm_one_sub_fermiProj_le, one_mul, norm_sub_sq (𝕜 := ℂ),
    inner_smul_right, ← inner_conj_symm, ← hz, mul_assoc, Complex.mul_conj', norm_smul]
  --> ⊢ ‖(mulOp u) k - k‖ ^ 2 - 2 * RCLike.re (↑μ * ↑‖z‖ ^ 2) + (‖↑μ * z‖ * ‖k‖) ^ 2 ≤ scattered μ z
  have := mul_le_mul_of_nonneg_left hi (mul_nonneg lo (sq_nonneg ‖z‖))
  --> this : μ * ‖z‖ ^ 2 * (μ * ‖k‖ ^ 2) ≤ μ * ‖z‖ ^ 2 * 1
  simp [scattered, abs_of_nonneg lo, ← Complex.ofReal_pow] at unitary ⊢
  --> unitary : ‖k‖ ^ 2 + 2 * z.re + ‖(mulOp u) k - k‖ ^ 2 ≤ ‖k‖ ^ 2
  --> ⊢ ‖(mulOp u) k - k‖ ^ 2 - 2 * (μ * ‖z‖ ^ 2) + (μ * ‖z‖ * ‖k‖) ^ 2 ≤ -(2 * z.re) - μ * ‖z‖ ^ 2
  linarith

/-- The pairs that a field excites move rigidly with it. -/
theorem transported_excite (g : RigidMotion) (v : Orbital) :
    transported g (excite v) = excite (transport g v) :=
  (IsTransported.mul (A := 1 - 𝐏) (B := 1 - 𝐏)
    (fun _ => by simp [fermiProj_transport]) (isTransported_localOp g v)).eq

theorem structureOp_transport (g : RigidMotion) (v : Orbital) :
    structureOp (transport g v) = transport g (structureOp v) := by
  rw [← diagonal_excite, ← transported_excite, diagonal_transported (isHS_excite v),
    diagonal_excite]

theorem kick_lt {a : ℕ} (ha : a < shell_count) (hs : s < 2) : 2 * a + s < sea_kicks := by
  unfold sea_kicks; omega

namespace ShellDipole

variable (A B : ShellDipole)

/-- The same dipole, with its ends exchanged. -/
abbrev reverse : ShellDipole :=
  ⟨A.shell, (LinearIsometryEquiv.neg ℝ).toAffineIsometryEquiv.trans A.motion⟩

theorem reverse_kick (s : ℕ) : A.reverse.kick s = fun z => conj (A.kick s z) :=
  funext fun z => by rw [kick, kick, ← (isOdd_shellKick s A.shell).neg]; /-> ⊢ shellKick s A.reverse.shell ((AffineIsometryEquiv.symm A.reverse.motion) z) = shellKick s A.shell (-(AffineIsometryEquiv.symm A.motion) z) -/ rfl

theorem reverse_table (h : sea_is_field t = 1) : A.reverse.table t = bar (A.table t) :=
  ((hasValues_tableVec t).transport _).unique ((hasValues_tableVec t).transport _).conjugate
    fun z => by rw [← tableFun_neg (sea_is_field_iff.1 h).1]; /-> ⊢ tableFun t ((AffineIsometryEquiv.symm A.reverse.motion) z) = tableFun t (-(AffineIsometryEquiv.symm A.motion) z) -/ rfl

theorem norm_table (t : ℕ) : ‖A.table t‖ = sea_norm t := by
  rw [table, norm_transport, norm_tableVec]

theorem near (h : Near t v) : ‖transport A.motion v - A.table t‖ ≤ sea_error t := by
  rwa [table, ← map_sub, norm_transport]

variable {A B} (h : SeaChecks) (hA : A.shell < shell_count)
include h hA

theorem proj_hole (e : ℕ) : 𝐏 (A.hole e) = A.hole e := by
  rw [hole_eq e h hA]; /-> ⊢ 𝐏 ((seaInverse 1 (A.kick 0)) (freeHole (A.endpoint e))) = (seaInverse 1 (A.kick 0)) (freeHole (A.endpoint e)) -/ exact fermiProj_seaInverse (weak h hA 0) (proj_freeHole _)

/-- Either dressed hole is close to a combination of two tables, whose norm we know. -/
theorem near_hole (e : ℕ) :
    letI k := A.table (sea_hole_table A.shell tabHoleA) +
      ((-1) ^ e * I) • A.table (sea_hole_table A.shell tabHoleB)
    ‖A.hole e - k‖ ≤ sea_hole_error A.shell ∧ ‖k‖ = light_hole_norm A.shell := by
  have holes := (h.hasHoles hA (h.holes _ hA)).1
  --> holes : HasHoles A.shell
  simp only [hole, table, ← map_smul, ← map_add, ← map_sub, norm_transport]
  --> ⊢ ‖Sea.hole A.shell ((-1) ^ e) - (tableVec (sea_hole_table A.shell 0) + ((-1) ^ e * I) • tableVec (sea_hole_table A.shell 1))‖ ≤ sea_hole_error A.shell ∧ ‖tableVec (sea_hole_table A.shell 0) + ((-1) ^ e * I) • tableVec (sea_hole_table A.shell 1)‖ = light_hole_norm A.shell
  simpa [holeTab, light_hole_norm] using
    And.intro (holes.near (neg_one_pow_eq_or ℝ e)) (holes.norm_holeTab (neg_one_pow_eq_or ℝ e))

theorem near_kick (hs : s < 2) :
    letI t := sea_kick_table (2 * A.shell + s) tabWholeKick
    ‖kickVec (A.kick s) - A.table t‖ ≤ sea_error t := by
  rw [(hasValues_kickVec (A.isKick s)).unique
    ((hasValues_kickVec (isOdd_shellKick s A.shell).1).transport A.motion) fun _ => rfl]
  --> ⊢ ‖(transport A.motion) (kickVec (shellKick s A.shell)) - …‖ ≤ …
  exact A.near (h.shell hA s).1.near

/-- The share is at most 1, and at most the inverse of the hole's squared norm. -/
theorem share_le (e : ℕ) :
    light_share A.shell ≤ 2 ^ 24 ∧ light_share A.shell / 2 ^ 24 * ‖A.hole e‖ ^ 2 ≤ 1 := by
  set M := max 1 ((light_hole_norm A.shell + sea_hole_error A.shell) ^ 2)
  have one : 1 ≤ M := le_max_left _ _
  have size : ‖A.hole e‖ ^ 2 ≤ M := le_max_of_le_right <| by
    --> ⊢ ‖A.hole e‖ ^ 2 ≤ (light_hole_norm A.shell + sea_hole_error A.shell) ^ 2
    grw [← (near_hole h hA e).2, ← (near_hole h hA e).1, ← norm_le_insert']
  have le : light_share A.shell ≤ 0x1000000 / M := by
    have := abs_round_sub_le (t := 0x1000000 / M) (by positivity) (by grw [← one]; /-> ⊢ 16777216 / 1 ≤ 2 ^ 47 -/ norm_num)
    --> this : |↑(light_round (16777216 / M)) - 16777216 / M| ≤ 0.51
    rw [light_share, cast_tsub]
    --> ⊢ max (↑(light_round (16777216 / max 1 ((light_hole_norm A.shell + sea_hole_error A.shell) ^ 2))) - ↑1) 0 ≤ 16777216 / M
    exact max_le (by push_cast; linarith [abs_le.1 this]) (by positivity)
  constructor
  --> ⊢ light_share A.shell ≤ 2 ^ 24
  · rify; grw [le, ← one]; /-> ⊢ 16777216 / 1 ≤ 2 ^ 24 -/ norm_num
  --> ⊢ ↑(light_share A.shell) / 2 ^ 24 * ‖A.hole e‖ ^ 2 ≤ 1
  · grw [le, size]; field_simp; /-> ⊢ 16777216 ≤ 2 ^ 24 -/ norm_num

/-- An echo bounds what the hole feels, of either sign of the other dipole. -/
theorem felt_le {x slip e : ℕ} {C : ShellDipole} (echo : Disc x slip (A.echo B s e))
    (hC : C = B ∨ C = B.reverse) :
    A.felt C s e ≤ light_root (light_loss (light_share A.shell) x slip) / 2 ^ 24 := by
  refine le_root (echo.le_loss (share_le h hA e).1 ?_)
  --> ⊢ A.felt C s e ^ 2 ≤ scattered (↑(light_share A.shell) / 2 ^ 24) (A.echo B s e)
  grw [felt, ← reverse_kick,
    excitation_le_scattered (isKick _ _) (proj_hole h hA e) (by positivity) (share_le h hA e).2,
    reverse_kick, ShellDipole.echo, ← B.reverse_kick]
  --> ⊢ scattered (↑(light_share A.shell) / 2 ^ 24) ⟪A.hole e, (mulOp fun z => (starRingEnd ℂ) (C.kick s z)) (A.hole e) - A.hole e⟫ ≤ scattered (↑(light_share A.shell) / 2 ^ 24) ⟪A.hole e, (mulOp (B.reverse.kick s)) (A.hole e) - A.hole e⟫
  obtain rfl | rfl := hC
  --> echo : Disc x slip (A.echo C s e)
  --> ⊢ … ≤ scattered (↑(light_share A.shell) / 2 ^ 24) ⟪A.hole e, (mulOp (C.reverse.kick s)) (A.hole e) - A.hole e⟫
  · rw [reverse_kick]
  --> ⊢ scattered (↑(light_share A.shell) / 2 ^ 24) ⟪A.hole e, (mulOp fun z => (starRingEnd ℂ) (B.reverse.kick s z)) (A.hole e) - A.hole e⟫ ≤ …
  · rw [← star_mulOp (isKick _ _).memLp, inner_sub_right, inner_star_apply, ← inner_sub_left,
      ← inner_conj_symm, scattered, RCLike.norm_conj, Complex.conj_re, scattered]

/-- The amplitude is a local field, a part `Y` that local fields hardly see, and a small rest. -/
theorem amplitude_parts (hs : s < 2) :
    letI p := 2 * A.shell + s
    letI X := hsMatrix (excite (A.table (sea_kick_table p tabWholeField)))
    letI Y := hsMatrix (transported A.motion (nonlocal p (partKick p 0)))
    ‖hsMatrix (amplitude 1 (A.kick s)) - (X + Y)‖ ≤ sea_outer p ∧
    (∀ v, ‖⟪hsMatrix (excite v), Y⟫‖ ≤ ‖v‖ * sea_stray p) ∧ ‖X + Y‖ ≤ light_amplitude p := by
  have sea := (h.shell hA s).1
  --> sea : Tabled (2 * A.shell + s) (partKick (2 * A.shell + s) 0) (partKick (2 * A.shell + s) 1) (shellKick s A.shell)
  have norm {Z a} (h : HSLe Z a) := norm_hsMatrix_le ((isTransported_transported A.motion Z).hsLe h)
  --> norm : ∀ {Z : Orbital →L[ℂ] Orbital} {a : ℝ}, HSLe Z a → ‖hsMatrix ((transported A.motion) Z)‖ ≤ a
  have size := norm (Wake.hsLe_nonlocal h.toKickChecks (kick_lt hA hs))
  --> size : ‖hsMatrix ((transported A.motion) (nonlocal (2 * A.shell + s) (partKick (2 * A.shell + s) 0)))‖ ≤ wake_nonlocal (2 * A.shell + s)
  generalize 2 * A.shell + s = p at sea size
  --> p : ℕ;  sea : Tabled p (partKick p 0) (partKick p 1) (shellKick s A.shell)
  --> size : ‖hsMatrix ((transported A.motion) (nonlocal p (partKick p 0)))‖ ≤ wake_nonlocal p  ⊢ (long)
  have stray (v) :
      ‖⟪hsMatrix (excite v), hsMatrix (transported A.motion (nonlocal p (partKick p 0)))⟫‖ ≤
        ‖v‖ * sea_stray p := by
    grw [← A.motion.symm_symm, ← inner_transported (isHS_excite v) sea.isHS_nonlocal,
      transported_excite, inner_hsMatrix (isHS_excite _) sea.isHS_nonlocal,
      hsInner_excite sea.isHS_nonlocal proj_mul_nonlocal, norm_inner_le_norm, norm_transport,
      sea.stray]
  refine ⟨le_of_eq_of_le ?_ (norm sea.hsLe_outer), stray, le_sqrt_of_sq_le ?_⟩
  --> ⊢ ‖hsMatrix (amplitude 1 (A.kick s)) - (hsMatrix (excite (A.table (sea_kick_table p 12))) + hsMatrix ((transported A.motion) (nonlocal p (partKick p 0))))‖ = ‖hsMatrix ((transported A.motion) (amplitude 1 (shellKick s A.shell) - excite (tableVec (sea_kick_table p 12)) - nonlocal p (partKick p 0)))‖
  · simp only [map_sub, transported_excite]
    --> ⊢ … = ‖hsMatrix ((transported A.motion) (amplitude 1 (shellKick s A.shell))) - hsMatrix (excite ((transport A.motion) (tableVec (sea_kick_table p 12)))) - hsMatrix ((transported A.motion) (nonlocal p (partKick p 0)))‖
    rw [sub_sub, transported_apply _ (amplitude _ _), (isTransported_amplitude _ sea.weak.1).eq]
    --> ⊢ … = ‖hsMatrix (amplitude 1 fun x => shellKick s A.shell ((AffineIsometryEquiv.symm A.motion) x)) - (… + …)‖
    rfl
  --> ⊢ ‖hsMatrix (excite (A.table (sea_kick_table p 12))) + hsMatrix ((transported A.motion) (nonlocal p (partKick p 0)))‖ ^ 2 ≤ sea_kick_form p 1 0 12 12 + 2 * light_stray p p + wake_nonlocal p ^ 2
  · grw [norm_add_sq (𝕜 := ℂ), size, RCLike.re_le_norm, stray, norm_table, sea.form_eq 1 0 12 12,
      norm_sq_eq_re_inner (𝕜 := ℂ), inner_hsMatrix (isHS_excite _) (isHS_excite _), hsInner_excites,
      table, structureOp_transport, inner_transport]
    --> ⊢ RCLike.re ⟪tableVec (sea_kick_table p 12), structureOp (tableVec (sea_kick_table p 12))⟫ + 2 * (sea_norm (sea_kick_table p 12) * sea_stray p) + wake_nonlocal p ^ 2 ≤ ⟪(inversion ^ 0) (tableVec (sea_kick_table p 12)), (structureOp ^ 1) (tableVec (sea_kick_table p 12))⟫.re + 2 * light_stray p p + wake_nonlocal p ^ 2
    simp [light_stray]

variable (hB : B.shell < shell_count)
include hB

/-- **The far bound for `K`.** -/
theorem norm_pair_sub_le (wakes : Wake.WakeChecks) (hs : s < 2) (ht : t < 2) :
    ‖A.pair B s t - A.localPair B s t‖ ≤ light_pair_error (2 * A.shell + s) (2 * B.shell + t) := by
  -- `K` is an inner product of two amplitudes, if we reverse the first dipole.
  obtain ⟨rest, stray, whole⟩ := amplitude_parts (A := A.reverse) h hA hs
  --> rest : ‖hsMatrix (amplitude 1 (A.reverse.kick s)) - (hsMatrix (excite (A.reverse.table (sea_kick_table (2 * A.reverse.shell + s) 12))) + hsMatrix ((transported A.reverse.motion) (nonlocal (2 * A.reverse.shell + s) (partKick (2 * A.reverse.shell + s) 0))))‖ ≤ sea_outer (2 * A.reverse.shell + s)
  --> stray : ∀ (v : Orbital), ‖⟪hsMatrix (excite v), hsMatrix ((transported A.reverse.motion) (nonlocal (2 * A.reverse.shell + s) (partKick (2 * A.reverse.shell + s) 0)))⟫‖ ≤ ‖v‖ * sea_stray (2 * A.reverse.shell + s)
  --> whole : ‖hsMatrix (excite (A.reverse.table (sea_kick_table (2 * A.reverse.shell + s) 12))) + hsMatrix ((transported A.reverse.motion) (nonlocal (2 * A.reverse.shell + s) (partKick (2 * A.reverse.shell + s) 0)))‖ ≤ light_amplitude (2 * A.reverse.shell + s)
  obtain ⟨rest', stray', whole'⟩ := amplitude_parts h hB ht
  --> rest' : ‖hsMatrix (amplitude 1 (B.kick t)) - (hsMatrix (excite (B.table (sea_kick_table (2 * B.shell + t) 12))) + hsMatrix ((transported B.motion) (nonlocal (2 * B.shell + t) (partKick (2 * B.shell + t) 0))))‖ ≤ sea_outer (2 * B.shell + t)
  --> stray' : ∀ (v : Orbital), ‖⟪hsMatrix (excite v), hsMatrix ((transported B.motion) (nonlocal (2 * B.shell + t) (partKick (2 * B.shell + t) 0)))⟫‖ ≤ ‖v‖ * sea_stray (2 * B.shell + t)
  --> whole' : ‖hsMatrix (excite (B.table (sea_kick_table (2 * B.shell + t) 12))) + hsMatrix ((transported B.motion) (nonlocal (2 * B.shell + t) (partKick (2 * B.shell + t) 0)))‖ ≤ light_amplitude (2 * B.shell + t)
  have turn {p} (hp : p < sea_kicks) (q v) :
      letI ξ := wake_table p 3
      wake_shared p q * pairing (A.table ξ) v = wake_shared p q * ⟪A.reverse.table ξ, v⟫ := by
    by_cases none : sea_energy_table p = 0
    --> none : sea_energy_table p = 0
    · simp [wake_shared, none]
    --> none : ¬sea_energy_table p = 0
    · rw [pairing_eq_inner, A.reverse_table (wakes.is_field hp none 3)]
  have product {x y : HSMatrix} {a b} (h : ‖x‖ ≤ a) (k : ‖y‖ ≤ b) : ‖⟪x, y⟫‖ ≤ a * b :=
    (norm_inner_le_norm _ _).trans (mul_le_mul h k (norm_nonneg _) ((norm_nonneg _).trans h))
  rw [pair, sharedPair, ← reverse_kick,
    ← inner_hsMatrix (isHS_amplitude (isKick _ _)) (isHS_amplitude (isKick _ _)), localPair,
    turn (kick_lt hA hs), pairing_eq_inner,
    ← A.reverse_table ((h.shell hA s).1.fields tabWholeField), ← structureOp_transport, ← table,
    ← hsInner_excites, ← inner_hsMatrix (isHS_excite _) (isHS_excite _), light_pair_error,
    light_stray, light_stray, ← A.reverse.norm_table, ← B.norm_table]
  -- We lose the two small rests, the two cross terms, and what the wakes miss of the nonlocal
  -- parts.
  refine le_of_eq_of_le (congrArg _ ?_) (norm_add_le_of_le
    (norm_add_le_of_le
      (product rest ((norm_le_insert' _ _).trans (add_le_add whole' rest'))) (product whole rest'))
    (norm_add_le_of_le (norm_add_le_of_le (stray' _) ((norm_inner_symm _ _).trans_le (stray _)))
      (Wake.norm_inner_nonlocal_sub h.toKickChecks wakes (kick_lt hA hs) (kick_lt hB ht)
        A.reverse.motion B.motion)))
  simp only [table, inner_sub_left, inner_sub_right, inner_add_left, inner_add_right]
  ring

/-- The first approximation to a direct entry is nearly the overlap of two tables: `u h₀ h₁` and
`conj v - 1`. -/
theorem near_firstDirect (hs : s < 2) :
    letI t := sea_hole_table A.shell tabKickedProduct
    letI u := sea_kick_table (2 * B.shell + s) tabWholeKick
    ‖A.firstDirect B s - pairing (A.table t) (B.reverse.table u)‖ ≤ sea_form_error t u := by
  have near := A.near (h.hasHoles hA (h.holes _ hA)).2.2.2.2
  --> near : ‖(transport A.motion) ((mulOp (shellKick 0 A.shell)) ((localOp (Sea.hole A.shell 1)) (Sea.hole A.shell (-1)))) - A.table (sea_hole_table A.shell 5)‖ ≤ sea_error (sea_hole_table A.shell 5)
  rw [← mulOp_transport _ _ (isOdd_shellKick 0 _).1.memLp, ← isTransported_localOp] at near
  --> near : ‖(mulOp fun x => shellKick 0 A.shell ((AffineIsometryEquiv.symm A.motion) x)) ((localOp ((transport A.motion) (Sea.hole A.shell 1))) ((transport A.motion) (Sea.hole A.shell (-1)))) - A.table (sea_hole_table A.shell 5)‖ ≤ …
  rw [firstDirect, ← reverse_kick, ← pairing_local (isKick _ _) (proj_hole h hA 1),
    localOp_mulOp (A.isKick 0).memLp, hole, hole, pow_zero, pow_one]
  --> ⊢ ‖pairing ((mulOp (A.kick 0) * localOp ((transport A.motion) (Sea.hole A.shell 1))) ((transport A.motion) (Sea.hole A.shell (-1)))) (kickVec (B.reverse.kick s)) - …‖ ≤ …
  exact norm_pairing_sub_le near (near_kick (A := B.reverse) h hB hs) (norm_table _ _)
    (norm_table _ _)

/-- Both echoes come from the overlaps with one table and with its conjugate. -/
theorem exists_echoes (hs : s < 2)
    (table : Near t (densities (Sea.hole A.shell 1) (Sea.hole A.shell (-1)))) :
    letI u := sea_kick_table (2 * B.shell + s) tabWholeKick
    ∃ x y, ‖x - pairing (A.table t) (B.reverse.table u)‖ ≤ sea_form_error t u ∧
      ‖y - pairing (bar (A.table t)) (B.reverse.table u)‖ ≤ sea_form_error t u ∧
      A.echo B s 0 = (1 - I) / 2 * x + (1 + I) / 2 * y ∧
      A.echo B s 1 = (1 - I) / 2 * y + (1 + I) / 2 * x := by
  have kick := near_kick (A := B.reverse) h hB hs
  --> kick : ‖kickVec (B.reverse.kick s) - B.reverse.table (sea_kick_table (2 * B.reverse.shell + s) 11)‖ ≤ sea_error (sea_kick_table (2 * B.reverse.shell + s) 11)
  have near : ‖densities (A.hole 0) (A.hole 1) - A.table t‖ ≤ sea_error t := by
    simpa [densities, hole, bar_transport, isTransported_localOp _ _ _] using A.near table
  have key (e) : A.echo B s e =
      pairing (localOp (bar (A.hole e)) (A.hole e)) (kickVec (B.reverse.kick s)) := by
    rw [pairing_local (isKick _ _) (proj_hole h hA e), pairing_eq_inner, bar_bar, echo,
      reverse_kick]
  refine ⟨_, _, norm_pairing_sub_le near kick (norm_table _ _) (norm_table _ _),
    norm_pairing_sub_le ((norm_bar_sub _ _).trans_le near) kick (by rw [norm_bar, norm_table])
      (norm_table _ _), ?_⟩
  --> ⊢ A.echo B s 0 = (1 - I) / 2 * pairing (densities (A.hole 0) (A.hole 1)) (kickVec (B.reverse.kick s)) + (1 + I) / 2 * pairing (bar (densities (A.hole 0) (A.hole 1))) (kickVec (B.reverse.kick s)) ∧ A.echo B s 1 = (1 - I) / 2 * pairing (bar (densities (A.hole 0) (A.hole 1))) (kickVec (B.reverse.kick s)) + (1 + I) / 2 * pairing (densities (A.hole 0) (A.hole 1)) (kickVec (B.reverse.kick s))
  rw [bar_densities (proj_hole h hA 0) (proj_hole h hA 1)]
  --> ⊢ A.echo B s 0 = … + (1 + I) / 2 * pairing (densities (A.hole 1) (A.hole 0)) (kickVec (B.reverse.kick s)) ∧ A.echo B s 1 = (1 - I) / 2 * pairing (densities (A.hole 1) (A.hole 0)) (kickVec (B.reverse.kick s)) + …
  simp only [key, densities, add_pairing, smul_pairing]
  grind only [Complex.I_sq]

end ShellDipole

end Jellium.Sharp.LeadingOrder

end

end Jellium.Upper.Sharp.LeadingOrder.Overlap

section Jellium.Upper.Sharp.LeadingOrder.Node

/-!
# The computation at one node

These definitions repeat the inner functions of `node` in `Jobs.py`, so that we can reason about
them. All that they use of the surrounding tables is collected in one structure.

A node serves for both signs of the second dipole. The synthesis gives it fifteen overlaps `o`, each
as a twin, which is the centre of a disc up to a gain. With `side` for a dipole, and `s` and `t` for
kicks as in `Terms.lean`, they are:

* 0: the blurred Coulomb energy;
* `1 + 2 side + s`: the direct entries;
* 5 and 6: `x` and `y`, where the exchange entries are `x ± i y`;
* `7 + 2 s + t`: the shared pairs;
* `13 - 2 side + s`: the echoes.

The result has the unit `2⁻⁵²`, and an offset of 1 for each sign and spin. `Scene.lean` proves it.
-/

open Numerics

noncomputable section

namespace Jellium.Sharp.LeadingOrder

/-- The inputs of a node. `tilt` and `lean` are the polar angles of the two dipoles, `turn` is the
azimuth of the second, and `(x, y, z)` is the middle of the first. The price only steers the
effort. -/
structure Node where
  (job price tilt lean turn x y z : ℕ)
  twin : ℕ → ℕ → ℕ
  slips : ℕ → ℕ
  refiner : Refiner

namespace Node

variable (N : Node) (sign : ℕ)

/-- The squared distance from end `ends / 2` of the first dipole to end `ends % 2` of the second. -/
def apart (ends : ℕ) : ℕ :=
  light_square (ends / 2) (ends % 2) (light_half (grid_shell N.job 0))
    (light_half (grid_shell N.job 1)) N.tilt N.lean N.turn N.x N.y N.z

/-- The place in the lookups for the distance of the ends `e` and `f`. Reversing the second dipole
exchanges its ends. -/
def spot (e f : ℕ) : ℕ := light_spot (N.apart (2 * e + (f + sign) % 2))

/-- The centre for an overlap. -/
def read (o sign : ℕ) : ℕ := light_scale (light_gain N.job o) (N.twin o sign)

/-- A bound on what a hole feels. The bits of its number are the side, the sea and the end. -/
def felt (hole : ℕ) : ℕ :=
  let o := overlapEchoA - 2 * (hole / 4) + hole / 2 % 2
  light_felt (grid_shell N.job (hole / 4)) (hole / 4) (hole % 2) (N.read o 0) (N.read o 1)
    (N.slips o)

/-- The far bound for a direct entry. -/
def farDirect (term : ℕ) : ℕ := light_far N.job term (N.felt (2 * term)) (N.felt (2 * term + 1))

/-- The answer of the refiner. -/
def higherOrders (term stake : ℕ) : ℕ :=
  let o (e) := overlapEchoA - 2 * light_side term e + light_spin term
  let echo (e) := light_echo (light_side term e) e (N.read (o e) sign) (N.read (o e) (1 - sign))
  let slip (e) :=
    light_echo_slip (echo e) (N.read (o e) sign) (N.read (o e) (1 - sign)) (N.slips (o e))
  let gap (e) := if light_side term e = 0 ∧ term < termDeterminants then
    min (N.apart (2 * e)) (N.apart (2 * e + 1))
    else min (N.apart ((e + sign) % 2)) (N.apart (2 + (e + sign) % 2))
  N.refiner term N.tilt (if sign = 0 then N.lean else light_minus N.lean) N.turn N.x N.y N.z
    (echo 0) (echo 1) (max (slip 0) (slip 1)) (light_hint stake (gap 0) (gap 1))

/-- The patch for what the overlaps miss of a term. We ask the refiner only if enough is at stake,
and otherwise use the disc of radius `bound` about 0. -/
def refined (worth term bound cofactor : ℕ) : ℕ :=
  let stake := light_stake (light_weight worth cofactor) bound
  if light_threshold < stake then light_better bound (N.higherOrders sign term stake) else 2 * bound

/-- The bound for parallel (`s = 0`) or opposite spins, given discs for the energy `v` and for the
exchange term `swap`. A prime marks the slip of a disc. -/
def channel (worth s v v' swap swap' : ℕ) : ℕ :=
  letI own := light_own N.job
  letI own' := light_own_slip N.job
  -- Each kick changes the other dipole's entry, by `a` and `b`.
  let a₀ := N.read (overlapDirectA + s) sign
  let b₀ := N.read (overlapDirectB + s) sign
  let far := N.farDirect (termDirectB + s)
  let p := N.refined sign worth s (N.farDirect s) (light_size (light_add (own 1) b₀) + far / 16)
  let a := light_mend a₀ p
  let a' := light_mend_slip a₀ (N.slips (overlapDirectA + s)) p
  let whole := light_add (own 0) a
  let q := N.refined sign worth (termDirectB + s) far (light_size whole + a' / 8)
  let b := light_mend b₀ q
  let b' := light_mend_slip b₀ (N.slips (overlapDirectB + s)) q
  let other := light_add (own 1) b
  -- That changes their product by `change`, including exchange.
  let half := light_mul a (own 1) swap
  let change := light_mul whole b half
  let change' := light_mul_slip change whole (light_guard whole (own' 0)) b b'
      (light_settle half (light_size a * own' 1) swap') +
    light_times a' other (light_guard other (own' 1 + b'))
  -- The two electrons also give each other a phase.
  let bras := light_conj (light_look s (N.spot sign 1 1))
  let phase := light_mul (light_look s (N.spot sign 0 0)) bras light_zero
  let phase' := light_settle phase (light_look_slip s (N.spot sign 0 0) * light_size bras)
    (light_look_slip s (N.spot sign 1 1) + 8)
  let twist := light_add light_minus_one phase
  let twisted := light_mul twist (own 2) light_zero
  let minor := light_mul phase change twisted
  let minor' := light_settle minor (phase' * light_size change)
    (change' + light_mul_slip twisted twist (light_guard twist phase') (own 2) (own' 2) 0)
  -- Last come the shared pairs in the two seas. The second counts from the end of each group.
  let c := N.read (overlapPairs + s) sign
  let d := N.read (10 - s) sign
  let cofactor := light_size (light_mul (own 2) (light_add c d) minor)
  let patch (term) := N.refined sign worth term (light_bounds N.job term) cofactor
  let k := patch (termPairs + s)
  let m := patch (13 - s)
  light_close v v' minor minor' (own 2) (own' 2) (light_mend c k)
    (light_mend_slip c (N.slips (overlapPairs + s)) k) (patch (termDeterminants + s))
    (light_mend d m) (light_mend_slip d (N.slips (10 - s)) m) (patch (9 - s))

/-- The bound for one sign, given a disc for the energy. -/
def signed (v v' : ℕ) : ℕ :=
  let worth := N.price * light_size v
  let even := N.read overlapEven sign
  let odd := N.read overlapOdd sign
  let slip := light_guard even (N.slips overlapEven) + (light_guard odd (N.slips overlapOdd) + 24)
  let a₀ := light_add even (light_quarter odd)
  let b₀ := light_add even (light_minus (light_quarter odd))
  let far := light_far N.job termExchangeBA (N.felt (4 + sign)) (N.felt 1)
  let p := N.refined sign worth termExchangeAB
    (light_far N.job termExchangeAB (N.felt 0) (N.felt (5 - sign))) (light_size b₀ + far / 16)
  let a := light_minus (light_mend a₀ p)
  let a' := light_mend_slip a₀ slip p + 16
  let q := N.refined sign worth termExchangeBA far (light_size a + a' / 8)
  let b := light_mend b₀ q
  let swap := light_mul a b light_zero
  N.channel sign worth 0 v v' swap (light_mul_slip swap a a' b (light_mend_slip b₀ slip q) 0) +
    N.channel sign worth 1 v v' light_zero 0

/-- Adds the energy of two tips. -/
def tip (e f rest : ℕ) : ℕ := light_mul (light_tips N.job e f) (light_look 2 (N.spot sign e f)) rest

/-- The slip after adding the energy of two tips. -/
def tipSlip (e f result rest : ℕ) : ℕ :=
  light_mul_slip result (light_tips N.job e f) (light_tips_slip N.job)
    (light_look 2 (N.spot sign e f)) (light_look_slip 2 (N.spot sign e f)) rest

/-- The bound for one sign, in the grid about the middles. -/
def middle : ℕ :=
  let a := N.tip sign 0 0 (N.twin overlapEnergy sign)
  let b := N.tip sign 0 1 a
  let c := N.tip sign 1 0 b
  let d := N.tip sign 1 1 c
  N.signed sign d <| N.tipSlip sign 1 1 d <| N.tipSlip sign 1 0 c <| N.tipSlip sign 0 1 b <|
    N.tipSlip sign 0 0 a (N.slips overlapEnergy)

/-- The bound for both signs. -/
def value : ℕ :=
  if grid_at_ends N.job = 0 then N.middle 0 + N.middle 1 else
    N.signed 0 (light_tips N.job 0 0) (light_tips_slip N.job) +
      N.signed 1 (light_tips N.job 0 1) (light_tips_slip N.job)

end Node

end Jellium.Sharp.LeadingOrder

end

end Jellium.Upper.Sharp.LeadingOrder.Node

section Jellium.Upper.Sharp.HigherOrder.Bounce

/-!
# Two kicks in one sea

One kick lifts a hole out of the sea, and the other returns it. So the entries of `1 / T` for both
kicks differ from overlaps of the single solutions only in the second order, and the logarithm of
the joint determinant differs from the amplitude for one shared pair only in the fourth.

We call such a round trip a *bounce*. This file is about any two kicks, and needs no tables. Its
main statements are `Lifts.mul`, `Lifts.norm_green_sub_le` and `exists_green_sub_eq`. `Far.lean`
turns the second into bounds for distant dipoles. The rest of this folder evaluates the third for
close ones, as `Layout.py` outlines.
-/

open Jellium.Math Jellium.Kick Jellium.Dipoles Jellium.Sharp.Sea
open scoped Shortcuts ComplexConjugate ComplexInnerProductSpace

noncomputable section

namespace Jellium.Sharp.HigherOrder

/-- A kick that lifts at most the share `p` of any hole out of the sea. -/
structure Lifts (u : Space → ℂ) (p : ℝ) : Prop extends IsKick u where
  le : ‖excitation 1 u‖ ^ 2 ≤ p
  lt : p < 1

/-- Each kick turns the sea by some angle. This is the cosine of the sum of two such angles. -/
def cosAngleSum (p q : ℝ) : ℝ := √((1 - p) * (1 - q)) - √(p * q)

variable {u v : Space → ℂ} {p q s t : ℝ} {h k φ : Orbital} {x y : Space}

theorem bar_freeHole (x : Space) : bar (freeHole x) = freeHole x := ext_inner_right ℂ fun φ => by
  --> ⊢ ⟪bar (freeHole x), φ⟫ = ⟪freeHole x, φ⟫
  simp [← pairing_eq_inner, freeHole, smul_pairing, pairing_fermiVec, inner_smul_left]

theorem inner_proj (φ ψ : Orbital) : ⟪φ, 𝐏 ψ⟫ = ⟪𝐏 φ, ψ⟫ := by
  rw [← inner_star_apply, star_fermiProj]

theorem inner_hole_particle (hh : 𝐏 h = h) (hφ : 𝐏 φ = 0) : ⟪h, φ⟫ = 0 := by
  rw [← hh, ← inner_proj, hφ, inner_zero_right]

theorem proj_sub_proj (φ : Orbital) : 𝐏 (φ - 𝐏 φ) = 0 := by
  rw [map_sub, fermiProj_fermiProj, sub_self]

/-- An orbital is the orthogonal sum of a hole and a particle. -/
theorem norm_sq_split (φ : Orbital) : ‖φ‖ ^ 2 = ‖𝐏 φ‖ ^ 2 + ‖φ - 𝐏 φ‖ ^ 2 := by
  simpa only [add_sub_cancel, sq] using norm_add_sq_eq_norm_sq_add_norm_sq_of_inner_eq_zero _ _
    (inner_hole_particle (fermiProj_fermiProj φ) (proj_sub_proj φ))

theorem undo_kick (hu : IsKick u) (φ : Orbital) : star (mulOp u) (mulOp u φ) = φ :=
  congr($((mulOp_unitary hu).1) φ)

theorem kick_undo (hu : IsKick u) (φ : Orbital) : mulOp u (star (mulOp u) φ) = φ :=
  congr($((mulOp_unitary hu).2) φ)

theorem inner_kick (hu : IsKick u) (φ ψ : Orbital) : ⟪mulOp u φ, mulOp u ψ⟫ = ⟪φ, ψ⟫ := by
  rw [← inner_star_apply, undo_kick hu]

theorem norm_kick (hu : IsKick u) (φ : Orbital) : ‖mulOp u φ‖ = ‖φ‖ := by
  simp only [norm_eq_sqrt_re_inner (𝕜 := ℂ), inner_kick hu]

theorem proj_mulOp_seaInverse (hu : IsWeakKick 1 u) (hh : 𝐏 h = h) :
    𝐏 (mulOp u (seaInverse 1 u h)) = h := by
  rw [← toeplitz_hole (fermiProj_seaInverse hu hh), toeplitz_seaInverse hu]

theorem cosAngleSum_pos (hp : 0 ≤ p) (hq : 0 ≤ q) (h : p + q < 1) : 0 < cosAngleSum p q :=
  sub_pos.2 (Real.sqrt_lt_sqrt (by positivity) (by linarith))

namespace Lifts

variable (hu : Lifts u p)
include hu

theorem nonneg : 0 ≤ p := (sq_nonneg _).trans hu.le

theorem norm_le : ‖excitation 1 u‖ ≤ √p := Real.le_sqrt_of_sq_le hu.le

theorem weak : IsWeakKick 1 u := ⟨hu.1, hu.le.trans_lt hu.lt⟩

theorem conjugate : Lifts (fun z => conj (u z)) p :=
  ⟨hu.1.conjugate,
    (Real.le_sqrt (norm_nonneg _) hu.nonneg).1 (norm_excitation_conj_le hu.1 hu.norm_le), hu.lt⟩

theorem norm_inverse : ‖seaInverse 1 u‖ ≤ (√(1 - p))⁻¹ :=
  (norm_inverse_le hu.1 (norm_defect.trans_le hu.le) hu.lt).2

/-- The norm of the amplitude is the tangent of the largest angle by which the kick turns the
sea. -/
theorem norm_amplitude : ‖amplitude 1 u‖ ≤ √(p / (1 - p)) :=
  Real.sqrt_div hu.nonneg _ ▸ norm_mul_le_of_le hu.norm_le hu.norm_inverse

/-- A bound on `Z* Z`, from one on the defect `1 - T* T`. -/
theorem hsLe_square (h : HSLe (defect u) s) :
    HSLe (star (amplitude 1 u) * amplitude 1 u) (s / (1 - p)) := by
  convert (h.mul_right hu.norm_inverse).mul_left ((norm_star _).trans_le hu.norm_inverse) using 1
  --> ⊢ star (amplitude 1 u) * amplitude 1 u = star (seaInverse 1 u) * (defect u * seaInverse 1 u)
  · simp only [Kick.amplitude, defect, star_mul, mul_assoc]
  --> ⊢ s / (1 - p) = (√(1 - p))⁻¹ * (s * (√(1 - p))⁻¹)
  · rw [mul_left_comm, ← mul_inv, Real.mul_self_sqrt (sub_nonneg.2 hu.lt.le), div_eq_mul_inv]

/-- What isn't lifted stays. -/
theorem stays {a b c : ℝ} (e : c ^ 2 = a ^ 2 + b ^ 2) (ha : 0 ≤ a) (hb : 0 ≤ b) (le : b ≤ √p * c) :
    √(1 - p) * c ≤ a := by
  have := pow_le_pow_left₀ hb le 2
  --> this : b ^ 2 ≤ (√p * c) ^ 2
  refine le_of_sq_le_sq ?_ ha
  --> ⊢ (√(1 - p) * c) ^ 2 ≤ a ^ 2
  rw [mul_pow, Real.sq_sqrt] at this ⊢
  --> this : b ^ 2 ≤ p * c ^ 2  ⊢ (1 - p) * c ^ 2 ≤ a ^ 2
  exacts [by linarith, sub_nonneg.2 hu.lt.le, hu.nonneg]

/-- Most of a kicked hole is a hole. -/
theorem hole (hh : 𝐏 h = h) :
    ‖mulOp u h - 𝐏 (mulOp u h)‖ ≤ √p * ‖h‖ ∧ √(1 - p) * ‖h‖ ≤ ‖𝐏 (mulOp u h)‖ := by
  have le := (excitation 1 u).le_of_opNorm_le hu.norm_le h
  --> le : ‖(excitation 1 u) h‖ ≤ √p * ‖h‖
  rw [excitation_apply, hh] at le
  --> le : ‖(mulOp u) h - 𝐏 ((mulOp u) h)‖ ≤ √p * ‖h‖
  exact ⟨le, hu.stays (norm_kick hu.1 h ▸ norm_sq_split _) (norm_nonneg _) (norm_nonneg _) le⟩

/-- Most of a kicked particle is a particle. -/
theorem particle (hφ : 𝐏 φ = 0) :
    ‖𝐏 (mulOp u φ)‖ ≤ √p * ‖φ‖ ∧ √(1 - p) * ‖φ‖ ≤ ‖mulOp u φ - 𝐏 (mulOp u φ)‖ := by
  have le : ‖𝐏 (mulOp u φ)‖ ≤ √p * ‖φ‖ := by
    simpa [star_excitation 1 hu.conjugate.memLp, hφ] using
      ContinuousLinearMap.le_of_opNorm_le _ ((norm_star _).trans_le hu.conjugate.norm_le) φ
  exact ⟨le,
    hu.stays (by rw [add_comm, ← norm_sq_split, norm_kick hu.1]) (norm_nonneg _) (norm_nonneg _) le⟩

/-- The angles of two kicks add up at worst. -/
theorem mul (hv : Lifts v q) (small : p + q < 1) :
    Lifts (fun z => u z * v z) (1 - cosAngleSum p q ^ 2) := by
  have pos := cosAngleSum_pos hu.nonneg hv.nonneg small
  --> pos : 0 < cosAngleSum p q
  have key {h} (hh : 𝐏 h = h) : cosAngleSum p q * ‖h‖ ≤ ‖𝐏 (mulOp u (mulOp v h))‖ := by
    have stay := (hu.hole (fermiProj_fermiProj (mulOp v h))).2
    --> stay : √(1 - p) * ‖𝐏 ((mulOp v) h)‖ ≤ ‖𝐏 ((mulOp u) (𝐏 ((mulOp v) h)))‖
    have back := (hu.particle (proj_sub_proj (mulOp v h))).1
    --> back : ‖𝐏 ((mulOp u) ((mulOp v) h - 𝐏 ((mulOp v) h)))‖ ≤ √p * ‖(mulOp v) h - 𝐏 ((mulOp v) h)‖
    grw [← (hv.hole hh).2, norm_le_insert (𝐏 (mulOp u (mulOp v h))) (𝐏 _)] at stay
    --> stay : √(1 - p) * (√(1 - q) * ‖h‖) ≤ ‖𝐏 ((mulOp u) ((mulOp v) h))‖ + ‖𝐏 ((mulOp u) ((mulOp v) h)) - 𝐏 ((mulOp u) (𝐏 ((mulOp v) h)))‖
    grw [(hv.hole hh).1, map_sub, map_sub] at back
    --> back : ‖𝐏 ((mulOp u) ((mulOp v) h)) - 𝐏 ((mulOp u) (𝐏 ((mulOp v) h)))‖ ≤ √p * (√q * ‖h‖)
    rw [cosAngleSum, Real.sqrt_mul hu.nonneg, Real.sqrt_mul (sub_nonneg.2 hu.lt.le)]
    --> ⊢ (√(1 - p) * √(1 - q) - √p * √q) * ‖h‖ ≤ ‖𝐏 ((mulOp u) ((mulOp v) h))‖
    linarith
  have le : 0 ≤ 1 - cosAngleSum p q ^ 2 :=
    sub_nonneg.2 <| pow_le_one₀ pos.le <| (sub_le_self _ (Real.sqrt_nonneg _)).trans <|
      Real.sqrt_le_one.2 <| by nlinarith [hu.nonneg, hv.nonneg]
  refine ⟨hu.1.mul hv.1, (Real.le_sqrt (norm_nonneg _) le).1 ?_, sub_lt_self _ (by positivity)⟩
  --> ⊢ ‖excitation 1 fun z => u z * v z‖ ≤ √(1 - cosAngleSum p q ^ 2)
  refine ContinuousLinearMap.opNorm_le_bound _ (Real.sqrt_nonneg _) fun h => ?_
  --> h : Orbital  ⊢ ‖(excitation 1 fun z => u z * v z) h‖ ≤ √(1 - cosAngleSum p q ^ 2) * ‖h‖
  have split := norm_sq_split (mulOp u (mulOp v (𝐏 h)))
  --> split : ‖(mulOp u) ((mulOp v) (𝐏 h))‖ ^ 2 = ‖𝐏 ((mulOp u) ((mulOp v) (𝐏 h)))‖ ^ 2 + ‖(mulOp u) ((mulOp v) (𝐏 h)) - 𝐏 ((mulOp u) ((mulOp v) (𝐏 h)))‖ ^ 2
  rw [norm_kick hu.1, norm_kick hv.1] at split
  --> split : ‖𝐏 h‖ ^ 2 = …
  grw [← norm_fermiProj_apply_le (le_refl ‖h‖), excitation_apply, mulOp_mulOp hu.memLp hv.memLp]
  --> ⊢ ‖(mulOp u) ((mulOp v) (𝐏 h)) - 𝐏 ((mulOp u) ((mulOp v) (𝐏 h)))‖ ≤ √(1 - cosAngleSum p q ^ 2) * ‖𝐏 h‖
  refine le_of_sq_le_sq ?_ (by positivity)
  --> ⊢ ‖(mulOp u) ((mulOp v) (𝐏 h)) - 𝐏 ((mulOp u) ((mulOp v) (𝐏 h)))‖ ^ 2 ≤ (√(1 - cosAngleSum p q ^ 2) * ‖𝐏 h‖) ^ 2
  rw [mul_pow, Real.sq_sqrt le]
  --> ⊢ ‖(mulOp u) ((mulOp v) (𝐏 h)) - 𝐏 ((mulOp u) ((mulOp v) (𝐏 h)))‖ ^ 2 ≤ (1 - cosAngleSum p q ^ 2) * ‖𝐏 h‖ ^ 2
  linarith [pow_le_pow_left₀ (by positivity) (key (fermiProj_fermiProj h)) 2]

/-- **The variational principle (5) for the entries.** The trial solutions `h` and `k` satisfy the
equation exactly, but need not lie in the sea. -/
theorem norm_green_sub_le (hh : 𝐏 (mulOp u h) = freeHole x) (hk : 𝐏 (mulOp u k) = freeHole y) :
    ‖green u x y - pairing (mulOp u h) k‖ ≤ ‖h - 𝐏 h‖ * (‖k - 𝐏 k‖ / √(1 - p)) := by
  have sea := fermiProj_seaInverse hu.weak (proj_freeHole y)
  -- The kick takes the error of `k` entirely out of the sea, so that error is small.
  --> sea : 𝐏 ((seaInverse 1 u) (freeHole y)) = (seaInverse 1 u) (freeHole y)
  have out : 𝐏 (mulOp u (seaInverse 1 u (freeHole y) - k)) = 0 := by
    rw [map_sub, map_sub, proj_mulOp_seaInverse hu.weak (proj_freeHole y), hk, sub_self]
  have small := (hu.conjugate.particle out).2
  --> small : √(1 - p) * ‖(mulOp u) ((seaInverse 1 u) (freeHole y) - k)‖ ≤ ‖(mulOp fun z => (starRingEnd ℂ) (u z)) ((mulOp u) ((seaInverse 1 u) (freeHole y) - k)) - 𝐏 ((mulOp fun z => (starRingEnd ℂ) (u z)) ((mulOp u) ((seaInverse 1 u) (freeHole y) - k)))‖
  rw [← star_mulOp hu.memLp, undo_kick hu.1, map_sub 𝐏, sea, sub_sub_sub_cancel_left,
    norm_sub_rev (𝐏 k), ← le_div_iff₀' (Real.sqrt_pos.2 (sub_pos.2 hu.lt))] at small
  -- For the same reason, it meets only the part of `h` outside the sea.
  --> small : ‖(mulOp u) ((seaInverse 1 u) (freeHole y) - k)‖ ≤ ‖k - 𝐏 k‖ / √(1 - p)
  convert norm_pairing_le (le_refl ‖h - 𝐏 h‖) small using 2
  --> ⊢ green u x y - pairing ((mulOp u) h) k = pairing (h - 𝐏 h) ((mulOp u) ((seaInverse 1 u) (freeHole y) - k))
  rw [sub_pairing, pairing_fermiProj, out, pairing_zero, sub_zero, ← pairing_mulOp _ _ hu.memLp,
    pairing_sub, green, ← hh, pairing_fermiProj, sea]

/-- Two amplitudes can't sustain a bounce. -/
theorem bounce_lt (hv : Lifts v q) (small : p + q < 1) : √(p / (1 - p)) * √(q / (1 - q)) < 1 := by
  have hp := sub_pos.2 hu.lt
  --> hp : 0 < 1 - p
  rw [← Real.sqrt_mul (div_nonneg hu.nonneg hp.le), Real.sqrt_lt' one_pos, div_mul_div_comm,
    div_lt_iff₀ (mul_pos hp (sub_pos.2 hv.lt))]
  --> ⊢ p * q < 1 ^ 2 * ((1 - p) * (1 - q))
  linarith

end Lifts

/-- The principal logarithm is the smallest. -/
theorem norm_log_exp_le (z : ℂ) : ‖z.exp.log‖ ≤ ‖z‖ := by
  rcases lt_or_ge |z.im| Real.pi with h | h
  --> h : |z.im| < Real.pi
  · rw [Complex.log_exp (abs_lt.1 h).1 (abs_lt.1 h).2.le]
  --> h : Real.pi ≤ |z.im|
  · have := sq_le_sq.2 ((Complex.abs_arg_le_pi z.exp).trans h)
    --> this : (Complex.exp z).arg ^ 2 ≤ z.im ^ 2
    rw [Complex.norm_eq_sqrt_sq_add_sq, Complex.norm_eq_sqrt_sq_add_sq z, Complex.log_re,
      Complex.log_im, Complex.norm_exp, Real.log_exp]
    --> ⊢ √(z.re ^ 2 + (Complex.exp z).arg ^ 2) ≤ √(z.re ^ 2 + z.im ^ 2)
    grw [this]

/-- Hölder's inequality for fourth powers. -/
theorem hsNorm_star_mul_le {A B : Op} (hA : IsHS A) (hB : IsHS B) (hs : HSLe (star A * A) s)
    (ht : HSLe (star B * B) t) : hsNorm (star A * B) ^ 2 ≤ s * t := by
  have := norm_hsInner_le_of_le (hsLe_mul_star hA hs) (hsLe_mul_star hB ht)
  --> this : ‖hsInner (A * star A) (B * star B)‖ ≤ s * t
  rwa [← hsNorm_star_mul_sq hA hB, Complex.norm_of_nonneg (sq_nonneg _)] at this

variable (hu : IsWeakKick 1 u) (hv : IsWeakKick 1 v)
include hu hv

/-- **The exact entry**, for the product of `conj u` and `v`. The hole `h` solves its equation with
the first kick alone, and `S` solves that of the other end with the second. If `A` and `B` are the
amplitudes, then `d = A* B (h - d)` is the hole that comes back from all bounces. -/
theorem exists_green_sub_eq (joint : IsWeakKick 1 fun z => conj (u z) * v z) (hh : 𝐏 h = h)
    (hy : 𝐏 (star (mulOp u) h) = freeHole y) :
    ∃ d, star (amplitude 1 u) (amplitude 1 v (h - d)) = d ∧
      ∀ S x, 𝐏 (star (mulOp v) S) = freeHole x →
        green (fun z => conj (u z) * v z) x y - ⟪S, h⟫ = ⟪S, amplitude 1 v (h - d) - d⟫ := by
  have sea := fermiProj_seaInverse joint (proj_freeHole y)
  --> sea : 𝐏 ((seaInverse 1 fun z => (starRingEnd ℂ) (u z) * v z) (freeHole y)) = (seaInverse 1 fun z => (starRingEnd ℂ) (u z) * v z) (freeHole y)
  have solves := proj_mulOp_seaInverse joint (proj_freeHole y)
  --> solves : 𝐏 ((mulOp fun z => (starRingEnd ℂ) (u z) * v z) ((seaInverse 1 fun z => (starRingEnd ℂ) (u z) * v z) (freeHole y))) = freeHole y
  unfold green
  --> ⊢ ∃ d, … ∧ ∀ (S : Orbital) (x : Space), 𝐏 ((star (mulOp v)) S) = freeHole x → pairing (freeHole x) ((seaInverse 1 fun z => (starRingEnd ℂ) (u z) * v z) (freeHole y)) - ⟪S, h⟫ = ⟪S, (amplitude 1 v) (h - d) - d⟫
  generalize seaInverse 1 _ (freeHole y) = z at sea solves
  --> z : Orbital;  sea : 𝐏 z = z;  solves : 𝐏 ((mulOp fun z => (starRingEnd ℂ) (u z) * v z) z) = freeHole y
  --> ⊢ ∃ d, … ∧ ∀ (S : Orbital) (x : Space), 𝐏 ((star (mulOp v)) S) = freeHole x → pairing (freeHole x) z - ⟪S, h⟫ = ⟪S, (amplitude 1 v) (h - d) - d⟫
  rw [mulOp_mulOp hu.conjugate.memLp hv.memLp, ← star_mulOp hu.memLp] at solves
  -- After the second kick alone, the solution lies in the graph of its amplitude.
  --> solves : 𝐏 ((star (mulOp u)) ((mulOp v) z)) = freeHole y
  obtain ⟨d, hd, graph⟩ : ∃ d, 𝐏 d = d ∧ amplitude 1 v (h - d) - d = mulOp v z - h := by
    have e := mulOp_seaInverse hv (fermiProj_fermiProj (mulOp v z))
    --> e : (mulOp v) ((seaInverse 1 v) (𝐏 ((mulOp v) z))) = 𝐏 ((mulOp v) z) + (amplitude 1 v) (𝐏 ((mulOp v) z))
    rw [← toeplitz_hole sea, seaInverse_toeplitz hv] at e
    --> e : (mulOp v) z = (toeplitz 1 v) z + (amplitude 1 v) ((toeplitz 1 v) z)
    refine ⟨h - toeplitz 1 v z, by rw [toeplitz_hole sea, map_sub, hh, fermiProj_fermiProj], ?_⟩
    --> ⊢ (amplitude 1 v) (h - (h - (toeplitz 1 v) z)) - (h - (toeplitz 1 v) z) = (mulOp v) z - h
    rw [sub_sub_cancel, e]
    --> ⊢ (amplitude 1 v) ((toeplitz 1 v) z) - (h - (toeplitz 1 v) z) = (toeplitz 1 v) z + (amplitude 1 v) ((toeplitz 1 v) z) - h
    abel
  refine ⟨d, ext_inner_left ℂ fun w => ?_, fun S x hx => ?_⟩
  --> w : Orbital  ⊢ ⟪w, (star (amplitude 1 u)) ((amplitude 1 v) (h - d))⟫ = ⟪w, d⟫
  · -- Its difference from `h` is orthogonal to the graph of the first amplitude.
    have hw := fermiProj_fermiProj w
    --> hw : 𝐏 (𝐏 w) = 𝐏 w
    have zero := inner_hole_particle (fermiProj_seaInverse hu hw)
      (φ := star (mulOp u) (mulOp v z - h)) (by rw [map_sub, map_sub, solves, hy, sub_self])
    --> zero : ⟪(seaInverse 1 u) (𝐏 w), (star (mulOp u)) ((mulOp v) z - h)⟫ = 0
    rw [inner_star_apply, mulOp_seaInverse hu hw, ← graph, inner_add_left, inner_sub_right,
      inner_sub_right, inner_hole_particle hw fermiProj_amplitude, ← inner_proj, hd,
      inner_eq_zero_symm.1 (inner_hole_particle hd fermiProj_amplitude),
      show amplitude 1 u (𝐏 w) = _ from congr($(amplitude_mul_proj hu) w)] at zero
    --> zero : 0 - ⟪w, d⟫ + (⟪(amplitude 1 u) w, (amplitude 1 v) (h - d)⟫ - 0) = 0
    rw [inner_star_apply]
    --> ⊢ ⟪(amplitude 1 u) w, (amplitude 1 v) (h - d)⟫ = ⟪w, d⟫
    linear_combination zero
  --> S : Orbital;  x : Space;  hx : 𝐏 ((star (mulOp v)) S) = freeHole x
  · rw [graph, inner_sub_right, pairing_eq_inner, bar_freeHole, ← hx, ← inner_proj, sea,
      ← inner_star_apply, star_star]

end Jellium.Sharp.HigherOrder

end

end Jellium.Upper.Sharp.HigherOrder.Bounce

section Jellium.Upper.Sharp.HigherOrder.Far

/-!
# Bounds for distant dipoles

An entry differs from its first approximation by at most the product of what its two holes feel.
For the joint determinant we have a bound that doesn't depend on the positions.

What a hole *feels* is the norm of the part that the inverse of the other dipole's kick lifts out of
the sea. The folder `LeadingOrder` evaluates these bounds at every node. They are
`norm_direct_sub_le`, `norm_exchange_sub_le` and `norm_jointLog_sub_le`.
-/

open Numerics Jellium.Math Jellium.Kick Jellium.Dipoles Jellium.Sharp.Sea Jellium.Sharp.HigherOrder
open scoped Shortcuts ComplexConjugate

theorem Jellium.Sharp.HigherOrder.carlemanDet_eq {X : Op} {δ : ℂ}
    (e : fredholmDet (1 + X) = (trace X - δ).exp) : carlemanDet X = (-δ).exp := by
  simpa [fredholmDet_one_add, sub_eq_neg_add, Complex.exp_add] using e

namespace Jellium.Sharp.LeadingOrder.ShellDipole

/-- The largest share of a hole that the dipole lifts out of sea `s`. -/
noncomputable abbrev peak (A : ShellDipole) (s : ℕ) : ℝ := sea_peak (2 * A.shell + s)

theorem isTransported_defect (A : ShellDipole) (s : ℕ) :
    IsTransported A.motion (defect (shellKick s A.shell)) (defect (A.kick s)) :=
  have e := isTransported_excitation A.motion (isOdd_shellKick s A.shell).memLp
  e.adjoint.mul e

variable {A B : ShellDipole} {s t : ℕ} (h : SeaChecks) (hA : A.shell < shell_count)
include h hA

/-- The checker's `sea_peak` bounds the kick of a dipole at any place. -/
theorem lifts (hs : s < 2) : Lifts (A.kick s) (A.peak s) :=
  have own := (h.shell hA s).1
  ⟨A.isKick s, norm_defect ▸ (A.isTransported_defect s).norm_le own.defects.2.peak, own.peak_lt⟩

theorem hsLe_square (hs : s < 2) :
    HSLe (star (amplitude 1 (A.kick s)) * amplitude 1 (A.kick s))
      (sea_defect (2 * A.shell + s) / (1 - A.peak s)) :=
  (lifts h hA hs).hsLe_square ((A.isTransported_defect s).hsLe (h.shell hA s).1.defects.2.hsLe)

theorem proj_kick_hole (e : ℕ) : 𝐏 (mulOp (A.kick 0) (A.hole e)) = freeHole (A.endpoint e) := by
  rw [hole_eq _ h hA, proj_mulOp_seaInverse (weak h hA 0) (proj_freeHole _)]

/-- A hole with the other kick undone solves the equation for both kicks, but leaves the sea. -/
theorem trial (B : ShellDipole) (s e : ℕ) :
    letI k := mulOp (fun z => conj (B.kick s z)) (A.hole e)
    mulOp (fun z => A.kick 0 z * B.kick s z) k = mulOp (A.kick 0) (A.hole e) ∧
    ‖k - 𝐏 k‖ = A.felt B s e := by
  rw [felt, excitation_apply, proj_hole h hA, mulOp_mulOp (A.isKick 0).memLp (B.isKick s).memLp,
    ← star_mulOp (B.isKick s).memLp, kick_undo (B.isKick s)]
  --> ⊢ (mulOp (A.kick 0)) (A.hole e) = (mulOp (A.kick 0)) (A.hole e) ∧ ‖(star (mulOp (B.kick s))) (A.hole e) - 𝐏 ((star (mulOp (B.kick s))) (A.hole e))‖ = ‖(star (mulOp (B.kick s))) (A.hole e) - 𝐏 ((star (mulOp (B.kick s))) (A.hole e))‖
  exact ⟨rfl, rfl⟩

variable (hB : B.shell < shell_count)
include hB

/-- The two kicks together are still weak, so that `1 / T` exists for their product. -/
theorem joint (hs : s < 2) (ht : t < 2) (small : A.peak s + B.peak t < 1) :
    IsWeakKick 1 fun z => A.kick s z * B.kick t z :=
  ((lifts h hA hs).mul (lifts h hB ht) small).weak

/-- The variational principle, with the constant for these two dipoles. -/
theorem norm_entry_sub_le (hs : s < 2) (small : A.peak 0 + B.peak s < 1) (e : ℕ) {k : Orbital}
    {y : Space} (hk : 𝐏 (mulOp (fun z => A.kick 0 z * B.kick s z) k) = freeHole y) :
    ‖green (fun z => A.kick 0 z * B.kick s z) (A.endpoint e) y -
        pairing (mulOp (A.kick 0) (A.hole e)) k‖ ≤
      1 / cosAngleSum (A.peak 0) (B.peak s) * (A.felt B s e * ‖k - 𝐏 k‖) := by
  obtain ⟨same, felt⟩ := trial h hA B s e
  --> same : (mulOp fun z => A.kick 0 z * B.kick s z) ((mulOp fun z => (starRingEnd ℂ) (B.kick s z)) (A.hole e)) = (mulOp (A.kick 0)) (A.hole e)
  --> felt : ‖(mulOp fun z => (starRingEnd ℂ) (B.kick s z)) (A.hole e) - 𝐏 ((mulOp fun z => (starRingEnd ℂ) (B.kick s z)) (A.hole e))‖ = A.felt B s e
  have u := lifts h hA two_pos
  --> u : Lifts (A.kick 0) (A.peak 0)
  have v := lifts h hB hs
  --> v : Lifts (B.kick s) (B.peak s)
  have le := (u.mul v small).norm_green_sub_le (same.symm ▸ proj_kick_hole h hA e) hk
  --> le : ‖green (fun z => A.kick 0 z * B.kick s z) (A.endpoint e) y - pairing ((mulOp fun z => A.kick 0 z * B.kick s z) ((mulOp fun z => (starRingEnd ℂ) (B.kick s z)) (A.hole e))) k‖ ≤ ‖(mulOp fun z => (starRingEnd ℂ) (B.kick s z)) (A.hole e) - 𝐏 ((mulOp fun z => (starRingEnd ℂ) (B.kick s z)) (A.hole e))‖ * (‖k - 𝐏 k‖ / √(1 - (1 - cosAngleSum (A.peak 0) (B.peak s) ^ 2)))
  rw [same, felt, sub_sub_cancel, Real.sqrt_sq (cosAngleSum_pos u.nonneg v.nonneg small).le] at le
  --> le : ‖… - pairing ((mulOp (A.kick 0)) (A.hole e)) k‖ ≤ A.felt B s e * (‖k - 𝐏 k‖ / cosAngleSum (A.peak 0) (B.peak s))
  exact le.trans_eq (by ring)

/-- **The far bound for a direct entry.** -/
theorem norm_direct_sub_le (hs : s < 2) (small : A.peak 0 + B.peak s < 1) :
    ‖A.direct B s - A.firstDirect B s‖ ≤
      1 / cosAngleSum (A.peak 0) (B.peak s) * (A.felt B s 0 * A.felt B s 1) := by
  obtain ⟨same, felt⟩ := trial h hA B s 1
  --> same : (mulOp fun z => A.kick 0 z * B.kick s z) ((mulOp fun z => (starRingEnd ℂ) (B.kick s z)) (A.hole 1)) = (mulOp (A.kick 0)) (A.hole 1)
  --> felt : ‖(mulOp fun z => (starRingEnd ℂ) (B.kick s z)) (A.hole 1) - 𝐏 ((mulOp fun z => (starRingEnd ℂ) (B.kick s z)) (A.hole 1))‖ = A.felt B s 1
  have own : pairing (mulOp (A.kick 0) (A.hole 0)) (A.hole 1) = A.entry := by
    rw [← proj_hole h hA 1, ← pairing_fermiProj, proj_kick_hole h hA, hole_eq _ h hA]; /-> ⊢ pairing (freeHole (A.endpoint 0)) ((seaInverse 1 (A.kick 0)) (freeHole (A.endpoint 1))) = A.entry -/ rfl
  rw [direct, firstDirect, pairing_sub, own, sub_sub_sub_cancel_right, ← felt]
  --> ⊢ ‖green (fun z => A.kick 0 z * B.kick s z) (A.endpoint 0) (A.endpoint 1) - pairing ((mulOp (A.kick 0)) (A.hole 0)) ((mulOp fun z => (starRingEnd ℂ) (B.kick s z)) (A.hole 1))‖ ≤ … * (A.felt B s 0 * ‖(mulOp fun z => (starRingEnd ℂ) (B.kick s z)) (A.hole 1) - 𝐏 ((mulOp fun z => (starRingEnd ℂ) (B.kick s z)) (A.hole 1))‖)
  exact norm_entry_sub_le h hA hB hs small 0 (same.symm ▸ proj_kick_hole h hA 1)

/-- **The far bound for an exchange entry.** -/
theorem norm_exchange_sub_le (small : A.peak 0 + B.peak 0 < 1) :
    ‖A.exchange B - pairing (A.hole 0) (B.hole 1)‖ ≤
      1 / cosAngleSum (A.peak 0) (B.peak 0) * (A.felt B 0 0 * B.felt A 0 1) := by
  obtain ⟨same, felt⟩ := trial h hB A 0 1
  --> same : (mulOp fun z => B.kick 0 z * A.kick 0 z) ((mulOp fun z => (starRingEnd ℂ) (A.kick 0 z)) (B.hole 1)) = (mulOp (B.kick 0)) (B.hole 1)
  --> felt : ‖(mulOp fun z => (starRingEnd ℂ) (A.kick 0 z)) (B.hole 1) - 𝐏 ((mulOp fun z => (starRingEnd ℂ) (A.kick 0 z)) (B.hole 1))‖ = B.felt A 0 1
  simp only [mul_comm (B.kick 0 _)] at same
  --> same : (mulOp fun z => A.kick 0 z * B.kick 0 z) … = (mulOp (B.kick 0)) (B.hole 1)
  have le := norm_entry_sub_le h hA hB two_pos small 0 (same.symm ▸ proj_kick_hole h hB 1)
  --> le : ‖green (fun z => A.kick 0 z * B.kick 0 z) (A.endpoint 0) (B.endpoint 1) - pairing ((mulOp (A.kick 0)) (A.hole 0)) ((mulOp fun z => (starRingEnd ℂ) (A.kick 0 z)) (B.hole 1))‖ ≤ 1 / cosAngleSum (A.peak 0) (B.peak 0) * (A.felt B 0 0 * ‖(mulOp fun z => (starRingEnd ℂ) (A.kick 0 z)) (B.hole 1) - 𝐏 ((mulOp fun z => (starRingEnd ℂ) (A.kick 0 z)) (B.hole 1))‖)
  rwa [felt, pairing_mulOp _ _ (A.isKick 0).memLp, ← star_mulOp (A.isKick 0).memLp,
    kick_undo (A.isKick 0)] at le

variable (hs : s < 2) (ht : t < 2)
include hs ht

/-- Beyond one shared pair, the joint logarithm is that of Carleman's determinant
`det (1 + X) exp (-tr X)`, where `X` is one bounce. -/
theorem jointLog_sub_pair : A.jointLog B s t - A.pair B s t =
    (carlemanDet (star (amplitude 1 fun z => conj (A.kick s z)) * amplitude 1 (B.kick t))).log := by
  rw [jointLog, add_sub_cancel_left, one_add_pairSeries (weak h hA s) (weak h hB t), pair,
    sharedPair, fredholmDet_one_add, hsInner, mul_div_cancel_right₀ _ (Complex.exp_ne_zero _)]

/-- **The far bound for a joint logarithm.** -/
theorem norm_jointLog_sub_le (small : A.peak s + B.peak t < 1) :
    ‖A.jointLog B s t - A.pair B s t‖ ≤
      sea_defect (2 * A.shell + s) / (1 - A.peak s) *
        (sea_defect (2 * B.shell + t) / (1 - B.peak t)) /
        (2 * (1 - √(A.peak s / (1 - A.peak s)) * √(B.peak t / (1 - B.peak t)))) := by
  have u : Lifts _ (A.peak s) := lifts (A := A.reverse) h hA hs
  --> u : Lifts (A.reverse.kick s) (A.peak s)
  have v := lifts h hB ht
  --> v : Lifts (B.kick t) (B.peak t)
  have pos := sub_pos.2 (u.bounce_lt v small)
  --> pos : 0 < 1 - √(A.peak s / (1 - A.peak s)) * √(B.peak t / (1 - B.peak t))
  obtain ⟨δ, e, le, -⟩ :=
    ((isHS_amplitude u.1).star.isTraceClass_mul (isHS_amplitude v.1)).exists_log_fredholmDet
      (norm_mul_le_of_le ((norm_star _).trans_le u.norm_amplitude) v.norm_amplitude) (sub_pos.1 pos)
  --> δ : ℂ
  --> e : fredholmDet (1 + star (amplitude 1 (A.reverse.kick s)) * amplitude 1 (B.kick t)) = Complex.exp (trace (star (amplitude 1 (A.reverse.kick s)) * amplitude 1 (B.kick t)) - δ)
  --> le : ‖δ‖ ≤ hsNorm (star (amplitude 1 (A.reverse.kick s)) * amplitude 1 (B.kick t)) ^ 2 / (2 * (1 - √(A.peak s / (1 - A.peak s)) * √(B.peak t / (1 - B.peak t))))
  grw [jointLog_sub_pair h hA hB hs ht, ← reverse_kick, carlemanDet_eq e, norm_log_exp_le, norm_neg,
    le, hsNorm_star_mul_le (isHS_amplitude u.1) (isHS_amplitude v.1)
      (hsLe_square (A := A.reverse) h hA hs) (hsLe_square h hB ht)]

end Jellium.Sharp.LeadingOrder.ShellDipole

end Jellium.Upper.Sharp.HigherOrder.Far

section Jellium.Upper.Sharp.LeadingOrder.Pair

/-!
# What the nodes of one job have in common

The job's overlaps are those that we need, and its constants enclose the own entries and the charges
of the tips. The four single determinants multiply the whole sum, so their errors hardly matter.

This file proves the constants of `Pairs.py`, and turns the results of the synthesis into discs.
`Node.lean` lists the fifteen overlaps.
-/

open Finset Numerics Jellium.Math Jellium.Kick Jellium.Dipoles Jellium.Sharp.Sea
    Jellium.Sharp.Synth
open scoped ComplexConjugate

noncomputable section

namespace Jellium.Sharp.LeadingOrder

/-- A rough slip is an upper bound, whichever grain the checker chooses. -/
theorem le_rough_slip {t : ℝ} (h : t ≤ 30000) : t ≤ light_rough_slip t / 2 ^ 32 := by
  simp only [light_rough_slip, Nat.cast_mul, Nat.cast_pow, Nat.cast_ofNat, mul_div_assoc]
  --> ⊢ t ≤ 2 ^ sea_digits 6 32 0 (1.4 * Real.log (0.9 + 67108864 * t)) * (↑(light_slip (t / 2 ^ sea_digits 6 32 0 (1.4 * Real.log (0.9 + 67108864 * t)))) / 2 ^ 32)
  refine (div_le_iff₀' (by positivity)).1 (le_slip ?_)
  --> ⊢ t / 2 ^ sea_digits 6 32 0 (1.4 * Real.log (0.9 + 67108864 * t)) ≤ 30000
  grw [h, div_le_self (by norm_num) (one_le_pow₀ one_le_two)]

/-- What the checker confirms about one job, and about its dipoles. -/
structure PairChecks (job : ℕ) : Prop where
  sea : SeaChecks
  wakes : Wake.WakeChecks
  charges : HasCharges
  lookups : LookupChecks
  shell : ∀ side < 2, grid_shell job side < shell_count ∧ shell_length (grid_shell job side) ≤ 128 ∧
    |sea_entry (grid_shell job side)| ≤ 3.9 ∧ sea_hole_error (grid_shell job side) ≤ 1
  /-- The direct entries and the echoes pair a product of two holes with the other dipole's inverse
  kick. -/
  direct : ∀ side < 2, ∀ s < 2,
    letI kick := light_kick job (1 - side) s tabWholeKick
    light_uses job (1 + 2 * side + s) 1 0 side (light_hole job side tabKickedProduct) kick 1 = 1 ∧
    light_uses job (13 - 2 * side + s) 1 0 side (light_hole job side tabHoleDensities) kick 1 = 1
  /-- The exchange entries pair the holes of the two dipoles. -/
  exchange : ∀ c < 2, light_uses job 5 2 c 0 (light_hole job 0 c) (light_hole job 1 c) 0 = 1 ∧
    light_uses job 6 2 c 0 (light_hole job 0 c) (light_hole job 1 (1 - c)) (2 - 2 * c) = 1
  /-- The shared pairs have the right tables, and each joint kick is invertible. -/
  pairs : ∀ s < 2, ∀ t < 2,
    light_uses_pair job (7 + 2 * s + t) (2 * grid_shell job 0 + s) (2 * grid_shell job 1 + t) = 1 ∧
    sea_peak (2 * grid_shell job 0 + s) + sea_peak (2 * grid_shell job 1 + t) < 1
  /-- The gains convert the units of the synthesis, and the errors fit into a slip. -/
  ranges : ∀ o < 14, synth_range (synth_task job (o + 1)) = 4 * light_gain job (o + 1) ∧
    light_gain job (o + 1) ≤ 1024 ∧ light_fault job (o + 1) ≤ 100 ∧ light_bound job o ≤ 30000
  unit_pos : 0 < light_unit job
  tips : move_tip_norm (grid_shell job 0) * move_tip_norm (grid_shell job 1) ≤
      3.9 * light_unit job ∧
    light_tips_error (grid_shell job 0) (grid_shell job 1) ≤ light_unit job

/-- The point charge at end `e` of the dipole of shell `a`. -/
def tipCharge (a e : ℕ) : ℂ :=
  let w := dataMove.kernel (shell_length a • Dir.up)
  if e = 0 then conj w else w

/-- The product of both determinants of one dipole, which is real. -/
def survival (a : ℕ) : ℝ := (seaDet 1 (shellKick 0 a) * seaDet 1 (shellKick 1 a)).re

/-- The unit of the values at the nodes. -/
def jobScale (job : ℕ) : ℝ :=
  light_unit job * (survival (grid_shell job 0) * survival (grid_shell job 1))

variable {job o count c side t u kind x e f a : ℕ} {z w : ℂ} {ε : ℝ}

theorem pairChecks (sea : SeaChecks) (wakes : Wake.WakeChecks) (charges : HasCharges)
    (lookups : LookupChecks) (holds : light_holds job = 1) : PairChecks job := by
  simp only [light_holds, zero_ne_one.symm.ite_eq_left_iff, Nat.cast_mul, Nat.cast_ofNat] at holds
  obtain ⟨shell, direct, exchange, pairs, ranges, unit, tips⟩ := holds
  --> shell : ∀ side < 2, grid_shell job side < shell_count ∧ shell_length (grid_shell job side) ≤ 128 ∧ |sea_entry (grid_shell job side)| ≤ 3.9 ∧ sea_hole_error (grid_shell job side) ≤ 1
  --> direct : ∀ side < 2, ∀ s < 2, light_uses job (1 + 2 * side + s) 1 0 side (light_hole job side 5) (light_kick job (1 - side) s 11) 1 = 1 ∧ light_uses job (13 - 2 * side + s) 1 0 side (light_hole job side 6) (light_kick job (1 - side) s 11) 1 = 1
  --> exchange : ∀ c < 2, light_uses job 5 2 c 0 (light_hole job 0 c) (light_hole job 1 c) 0 = 1 ∧ light_uses job 6 2 c 0 (light_hole job 0 c) (light_hole job 1 (1 - c)) (2 - 2 * c) = 1
  --> pairs : ∀ s < 2, ∀ t < 2, light_uses_pair job (7 + 2 * s + t) (2 * grid_shell job 0 + s) (2 * grid_shell job 1 + t) = 1 ∧ sea_peak (2 * grid_shell job 0 + s) + sea_peak (2 * grid_shell job 1 + t) < 1
  --> ranges : ∀ o < 14, synth_range (synth_task job (o + 1)) = 4 * ↑(light_gain job (o + 1)) ∧ light_gain job (o + 1) ≤ 1024 ∧ light_fault job (o + 1) ≤ 100 ∧ light_bound job o ≤ 30000
  --> unit : 0 < light_unit job
  --> tips : move_tip_norm (grid_shell job 0) * move_tip_norm (grid_shell job 1) ≤ 3.9 * light_unit job ∧ light_tips_error (grid_shell job 0) (grid_shell job 1) ≤ light_unit job
  exact ⟨sea, wakes, charges, lookups, shell, direct, exchange, pairs, ranges, unit, tips⟩

theorem of_uses (h : light_uses job o count c side t u kind = 1) :
    synth_factors (synth_task job o) = count ∧
    fitVec (synth_fit (synth_task job o) c side) = tableVec t ∧
    fitVec (synth_fit (synth_task job o) c (1 - side)) = sourceVec u kind := by
  simp only [light_uses, zero_ne_one.symm.ite_eq_left_iff] at h
  --> h : synth_factors (synth_task job o) = count ∧ synth_source (synth_fit (synth_task job o) c side) = t ∧ synth_kind (synth_fit (synth_task job o) c side) = 0 ∧ synth_source (synth_fit (synth_task job o) c (1 - side)) = u ∧ synth_kind (synth_fit (synth_task job o) c (1 - side)) = kind
  simp [fitVec, h, sourceVec]

/-- The synthesis reads the same 64 bits with a quarter of our unit. -/
theorem twinValue_eq (h : x < 2 ^ 64) : twinValue x = centre x / 4 := by
  rw [centre, show light_im x = x / 0x100000000 by rw [light_im]; /-> ⊢ x / 4294967296 % 4294967296 = x / 4294967296 -/ omega]
  --> ⊢ twinValue x = { re := ↑(light_re x) / 2 ^ 29 - 4, im := ↑(x / 4294967296) / 2 ^ 29 - 4 } / 4
  apply Complex.ext <;> simp [twinValue, word, sea_half, light_re] <;> ring

theorem survival_spec (h : SeaChecks) (ha : a < shell_count) :
    seaDet 1 (shellKick 0 a) * seaDet 1 (shellKick 1 a) = survival a ∧ 0 < sea_dets a 0 ∧
    sea_dets a 0 ≤ survival a ∧ survival a ≤ sea_dets a 1 := by
  obtain ⟨⟨x, hx, ex⟩, y, hy, ey⟩ := And.intro (h.shell ha 0).2 (h.shell ha 1).2
  --> x : ℝ;  hx : x ∈ Set.Icc (sea_det (2 * a + 0) 0) (sea_det (2 * a + 0) 1)
  --> ex : seaDet 1 (shellKick 0 a) = ↑x;  y : ℝ
  --> hy : y ∈ Set.Icc (sea_det (2 * a + 1) 0) (sea_det (2 * a + 1) 1);  ey : seaDet 1 (shellKick 1 a) = ↑y
  rw [survival, ex, ey, ← Complex.ofReal_mul, Complex.ofReal_re]
  --> ⊢ ↑(x * y) = ↑(x * y) ∧ 0 < sea_dets a 0 ∧ sea_dets a 0 ≤ x * y ∧ x * y ≤ sea_dets a 1
  exact ⟨rfl, mul_pos (sea_det_pos ..) (sea_det_pos ..),
    mul_le_mul hx.1 hy.1 (sea_det_pos ..).le ((sea_det_pos ..).le.trans hx.1),
    mul_le_mul hx.2 hy.2 ((sea_det_pos ..).le.trans hy.1) (sea_det_pos ..).le⟩

namespace PairChecks

variable (H : PairChecks job)
include H

theorem shell_lt (side : ℕ) (h : side < 2 := by omega) : grid_shell job side < shell_count :=
  (H.shell side h).1

theorem length_mem (side : ℕ) (h : side < 2 := by omega) :
    shell_length (grid_shell job side) ∈ Set.Icc 0 128 :=
  ⟨(H.charges.length _ (H.shell_lt side)).1.le, (H.shell side h).2.1⟩

/-- `light_total` bounds the sum times its true scale. The worse end of the determinants' interval
depends on the sign of the sum. -/
theorem scale_spec : 0 ≤ jobScale job ∧ ∀ t, jobScale job * t ≤ light_total job t := by
  obtain ⟨-, pos, lo, hi⟩ := survival_spec H.sea (H.shell_lt 0)
  --> pos : 0 < sea_dets (grid_shell job 0) 0
  --> lo : sea_dets (grid_shell job 0) 0 ≤ survival (grid_shell job 0)
  --> hi : survival (grid_shell job 0) ≤ sea_dets (grid_shell job 0) 1
  obtain ⟨-, pos', lo', hi'⟩ := survival_spec H.sea (H.shell_lt 1)
  --> pos' : 0 < sea_dets (grid_shell job 1) 0
  --> lo' : sea_dets (grid_shell job 1) 0 ≤ survival (grid_shell job 1)
  --> hi' : survival (grid_shell job 1) ≤ sea_dets (grid_shell job 1) 1
  obtain ⟨_, _, _⟩ := And.intro H.unit_pos (And.intro (pos.trans_le lo) (pos'.trans_le lo'))
  --> left✝¹ : 0 < light_unit job;  left✝ : 0 < survival (grid_shell job 0)
  --> right✝ : 0 < survival (grid_shell job 1)
  refine ⟨by rw [jobScale]; positivity, fun t => ?_⟩
  --> t : ℝ
  rw [jobScale, mul_assoc]
  --> ⊢ light_unit job * (survival (grid_shell job 0) * survival (grid_shell job 1) * t) ≤ light_total job t
  refine mul_le_mul_of_nonneg_left ?_ H.unit_pos.le
  --> ⊢ … * t ≤ max ((fun i => sea_dets (grid_shell job 0) i * sea_dets (grid_shell job 1) i) 0 * t) ((fun i => sea_dets (grid_shell job 0) i * sea_dets (grid_shell job 1) i) 1 * t)
  obtain sign | sign := le_total t 0
  --> sign : t ≤ 0
  · exact le_max_of_le_left (mul_le_mul_of_nonpos_right (by dsimp only; gcongr) sign)
  --> sign : 0 ≤ t
  · exact le_max_of_le_right (by dsimp only; gcongr; /-> ⊢ 0 ≤ sea_dets (grid_shell job 0) 1 -/ linarith)

theorem disc_own (g : RigidMotion) (side : ℕ) (h : side < 2 := by omega) :
    Disc (light_own job side) (light_own_slip job side)
      (ShellDipole.entry ⟨grid_shell job side, g⟩) := by
  obtain ⟨lt, -, size, error⟩ := H.shell side h
  --> lt : grid_shell job side < shell_count;  size : |sea_entry (grid_shell job side)| ≤ 3.9
  --> error : sea_hole_error (grid_shell job side) ≤ 1
  rw [light_own, light_own_slip, ite_eq_left h, ite_eq_left h, ShellDipole.entry_eq H.sea lt]
  --> ⊢ Disc (light_entry (grid_shell job side)) (light_entry_slip (grid_shell job side)) (ownEntry dataPhase (upright (shell_length ….shell)))
  exact (disc_word (z := sea_entry _) (by simpa using size)).widen
    ((H.sea.hasHoles lt (H.sea.holes _ lt)).1.entry.trans (le_slip (by linarith)))

theorem disc_owns (g h : RigidMotion) :
    Disc (light_own job 2) (light_own_slip job 2)
      (ShellDipole.entry ⟨grid_shell job 0, g⟩ * ShellDipole.entry ⟨grid_shell job 1, h⟩) := by
  simpa [light_own, light_own_slip] using (H.disc_own g 0).times (H.disc_own h 1)

/-- The product of the charges of two tips, in the job's unit. -/
theorem disc_tips (e f : ℕ) (lt : e < 2 ∧ f < 2 := by omega) :
    Disc (light_tips job e f) (light_tips_slip job)
      (tipCharge (grid_shell job 0) e * tipCharge (grid_shell job 1) f / light_unit job) := by
  have near {a e} (ha : a < shell_count) (he : e < 2) :
      ∃ w : ℂ, ‖tipCharge a e - w‖ ≤ move_tip_error a ∧
        ‖w‖ = move_tip_norm a ∧ w.re = move_tip a 0 ∧ w.im = -(-1) ^ e * move_tip a 1 := by
    use if e = 0 then conj (shellTip a) else shellTip a
    --> ⊢ ‖tipCharge a e - if e = 0 then (starRingEnd ℂ) (shellTip a) else shellTip a‖ ≤ move_tip_error a ∧ ‖if e = 0 then (starRingEnd ℂ) (shellTip a) else shellTip a‖ = move_tip_norm a ∧ (if e = 0 then (starRingEnd ℂ) (shellTip a) else shellTip a).re = move_tip a 0 ∧ (if e = 0 then (starRingEnd ℂ) (shellTip a) else shellTip a).im = -(-1) ^ e * move_tip a 1
    interval_cases e <;>
      simp [tipCharge, ← map_sub, norm_shellTip, H.charges.norm_tip_sub_le ha] <;> simp [shellTip]
  obtain ⟨v, hv, size, parts⟩ := near (H.shell_lt 0) lt.1
  --> v : ℂ;  hv : ‖tipCharge (grid_shell job 0) e - v‖ ≤ move_tip_error (grid_shell job 0)
  --> size : ‖v‖ = move_tip_norm (grid_shell job 0)
  --> parts : v.re = move_tip (grid_shell job 0) 0 ∧ v.im = -(-1) ^ e * move_tip (grid_shell job 0) 1
  obtain ⟨w, hw, size', parts'⟩ := near (H.shell_lt 1) lt.2
  --> w : ℂ;  hw : ‖tipCharge (grid_shell job 1) f - w‖ ≤ move_tip_error (grid_shell job 1)
  --> size' : ‖w‖ = move_tip_norm (grid_shell job 1)
  --> parts' : w.re = move_tip (grid_shell job 1) 0 ∧ w.im = -(-1) ^ f * move_tip (grid_shell job 1) 1
  have pos := H.unit_pos
  --> pos : 0 < light_unit job
  have word := disc_word (z := v * w / light_unit job)
    (by simpa [size, size', abs_of_pos pos, div_le_iff₀ pos] using H.tips.1)
  --> word : Disc (light_word (v * w / ↑(light_unit job)).re (v * w / ↑(light_unit job)).im) 6 (v * w / ↑(light_unit job))
  simp only [Complex.div_ofReal_re, Complex.div_ofReal_im, Complex.mul_re, Complex.mul_im, parts,
    parts'] at word
  --> word : Disc (light_word ((move_tip (grid_shell job 0) 0 * move_tip (grid_shell job 1) 0 - -(-1) ^ e * move_tip (grid_shell job 0) 1 * (-(-1) ^ f * move_tip (grid_shell job 1) 1)) / light_unit job) ((move_tip (grid_shell job 0) 0 * (-(-1) ^ f * move_tip (grid_shell job 1) 1) + -(-1) ^ e * move_tip (grid_shell job 0) 1 * move_tip (grid_shell job 1) 0) / light_unit job)) 6 (v * w / ↑(light_unit job))
  refine word.widen (le_trans ?_ (le_slip (by rw [div_le_iff₀ pos]; /-> ⊢ light_tips_error (grid_shell job 0) (grid_shell job 1) ≤ 30000 * light_unit job -/ linarith [H.tips.2])))
  --> ⊢ ‖… / ↑(light_unit job) - v * w / ↑(light_unit job)‖ ≤ light_tips_error (grid_shell job 0) (grid_shell job 1) / light_unit job
  grw [← sub_div, norm_div, Complex.norm_of_nonneg pos.le, light_tips_error, ← size, ← size', ← hw,
    ← hv, ← norm_le_insert', ← norm_mul, ← norm_mul, ← norm_add_le]
  --> ⊢ ‖… - v * w‖ / light_unit job ≤ ‖(tipCharge (grid_shell job 0) e - v) * tipCharge (grid_shell job 1) f + v * (tipCharge (grid_shell job 1) f - w)‖ / light_unit job
  · congr! 2; /-> ⊢ tipCharge (grid_shell job 0) e * tipCharge (grid_shell job 1) f - v * w = (tipCharge (grid_shell job 0) e - v) * tipCharge (grid_shell job 1) f + v * (tipCharge (grid_shell job 1) f - w) -/ ring
  --> ⊢ 0 ≤ move_tip_error (grid_shell job 0)
  · exact (norm_nonneg _).trans hv

/-- The twin of the energy, as a disc. -/
theorem disc_energy
    (h : Stands (synth_task job 0) x z ε ∧ ‖z‖ ≤ 4 * synth_range (synth_task job 0)) :
    Disc x (light_overlap_slip job 0 ε) (z / light_unit job) := by
  obtain ⟨⟨lt, near⟩, size⟩ := h
  --> size : ‖z‖ ≤ 4 * synth_range (synth_task job 0);  lt : x < 2 ^ 64
  --> near : ‖z - ↑(synth_range (synth_task job 0)) * twinValue x‖ ≤ ε
  have pos := H.unit_pos
  --> pos : 0 < light_unit job
  rw [show synth_range (synth_task job 0) = 4 * light_unit job by
    rw [light_unit]; ring] at near size
  --> size : ‖z‖ ≤ 4 * (4 * light_unit job);  near : ‖z - ↑(4 * light_unit job) * twinValue x‖ ≤ ε
  rw [light_overlap_slip, ite_eq_left rfl]
  --> ⊢ Disc x (light_rough_slip (min 22 (ε / light_unit job))) (z / ↑(light_unit job))
  refine ⟨(le_min ?_ ?_).trans (le_rough_slip (min_le_of_left_le (by norm_num)))⟩
  --> ⊢ ‖z / ↑(light_unit job) - centre x‖ ≤ 22
  · grw [norm_sub_le, norm_centre_le, norm_div, size, Complex.norm_of_nonneg pos.le]
    --> ⊢ 4 * (4 * light_unit job) / light_unit job + 6 ≤ 22
    field_simp; /-> ⊢ 4 ^ 2 + 6 ≤ 22 -/ norm_num
  --> ⊢ ‖z / ↑(light_unit job) - centre x‖ ≤ ε / light_unit job
  · grw [← near, div_sub' (mod_cast pos.ne'), norm_div, Complex.norm_of_nonneg pos.le,
      twinValue_eq lt]
    --> ⊢ ‖z - ↑(light_unit job) * centre x‖ / light_unit job ≤ ‖z - ↑(4 * light_unit job) * (centre x / 4)‖ / light_unit job
    push_cast; ring_nf; /-> ⊢ ‖z - ↑(light_unit job) * centre x‖ * (light_unit job)⁻¹ ≤ ‖z - ↑(light_unit job) * centre x‖ * (light_unit job)⁻¹ -/ rfl

/-- The twin of another overlap `z`, as a disc for any number `w` that the tables approximate. -/
theorem near_read (ho : 0 < o ∧ o < 15)
    (h : Stands (synth_task job o) x z ε ∧ ‖z‖ ≤ 4 * synth_range (synth_task job o))
    (fault : ‖w - z‖ ≤ light_fault job o) :
    light_gain job o ≤ 1024 ∧
    ‖w - light_gain job o * centre x‖ ≤ light_overlap_slip job o ε / 2 ^ 32 := by
  obtain ⟨o, rfl⟩ := Nat.exists_eq_add_one.2 ho.1
  --> ho : 0 < o + 1 ∧ o + 1 < 15
  --> h : Stands (synth_task job (o + 1)) x z ε ∧ ‖z‖ ≤ 4 * synth_range (synth_task job (o + 1))
  --> fault : ‖w - z‖ ≤ light_fault job (o + 1)
  --> ⊢ light_gain job (o + 1) ≤ 1024 ∧ ‖w - ↑(light_gain job (o + 1)) * centre x‖ ≤ ↑(light_overlap_slip job (o + 1) ε) / 2 ^ 32
  obtain ⟨⟨⟨lt, near⟩, size⟩, range, gain, small, -⟩ := And.intro h (H.ranges o (by omega))
  --> size : ‖z‖ ≤ 4 * synth_range (synth_task job (o + 1));  lt : x < 2 ^ 64
  --> near : ‖z - ↑(synth_range (synth_task job (o + 1))) * twinValue x‖ ≤ ε
  --> range : synth_range (synth_task job (o + 1)) = 4 * ↑(light_gain job (o + 1))
  --> gain : light_gain job (o + 1) ≤ 1024;  small : light_fault job (o + 1) ≤ 100
  use gain
  --> ⊢ ‖w - ↑(light_gain job (o + 1)) * centre x‖ ≤ ↑(light_overlap_slip job (o + 1) ε) / 2 ^ 32
  grw [light_overlap_slip, ite_eq_right o.succ_ne_zero,
    ← le_rough_slip (by linarith [min_le_left 23000 ε]), norm_sub_le_norm_sub_add_norm_sub w z]
  --> ⊢ ‖w - z‖ + ‖z - ↑(light_gain job (o + 1)) * centre x‖ ≤ light_fault job (o + 1) + min 23000 ε
  refine add_le_add fault (le_min ?_ (le_of_eq_of_le ?_ near))
  --> ⊢ ‖z - ↑(light_gain job (o + 1)) * centre x‖ ≤ 23000
  · grw [norm_sub_le, size, range, norm_mul, norm_centre_le, Complex.norm_natCast, gain]; /-> ⊢ 4 * (4 * ↑1024) + ↑1024 * 6 ≤ 23000 -/ norm_num
  --> ⊢ ‖z - ↑(light_gain job (o + 1)) * centre x‖ = ‖z - ↑(synth_range (synth_task job (o + 1))) * twinValue x‖
  · rw [range, twinValue_eq lt]; push_cast; /-> ⊢ ‖z - ↑(light_gain job (o + 1)) * centre x‖ = ‖z - 4 * ↑(light_gain job (o + 1)) * (centre x / 4)‖ -/ ring_nf

/-- The far bound for an entry. -/
theorem le_far {term m n : ℕ} {x y : ℝ} (h : term < 6) (hx : x ∈ Set.Icc 0 (m / 2 ^ 24 : ℝ))
    (hy : y ∈ Set.Icc 0 (n / 2 ^ 24 : ℝ)) :
    light_bound job term * 0x100000 * (x * y) ≤ light_far job term m n / 2 ^ 32 := by
  obtain ⟨⟨_, hx⟩, _, hy⟩ := And.intro hx hy
  --> left✝¹ : 0 ≤ x;  hx : x ≤ ↑m / 2 ^ 24;  left✝ : 0 ≤ y;  hy : y ≤ ↑n / 2 ^ 24
  have inner := mul_le_mul_of_nonneg_left (le_div_add_one (m * n) 0x10000)
    (light_bounds job term).cast_nonneg
  --> inner : ↑(light_bounds job term) * ↑(m * n) ≤ ↑(light_bounds job term) * (↑65536 * (↑(m * n / 65536) + 1))
  have outer := le_div_add_one (light_bounds job term * (m * n / 0x10000 + 1)) 0x1000
  --> outer : ↑(light_bounds job term * (m * n / 65536 + 1)) ≤ ↑4096 * (↑(light_bounds job term * (m * n / 65536 + 1) / 4096) + 1)
  grw [le_slip (H.ranges term (by omega)).2.2.2, hx, hy, ← light_bounds]
  --> ⊢ ↑(light_bounds job term) / 2 ^ 32 * 1048576 * (↑m / 2 ^ 24 * (↑n / 2 ^ 24)) ≤ ↑(light_far job term m n) / 2 ^ 32
  push_cast [light_far] at inner outer ⊢
  --> inner : ↑(light_bounds job term) * (↑m * ↑n) ≤ ↑(light_bounds job term) * (65536 * (↑(m * n / 65536) + 1))
  --> outer : ↑(light_bounds job term) * (↑(m * n / 65536) + 1) ≤ 4096 * …
  --> ⊢ … ≤ (↑(light_bounds job term * (m * n / 65536 + 1) / 4096) + 1) / 2 ^ 32
  linarith

end PairChecks

end Jellium.Sharp.LeadingOrder

end

end Jellium.Upper.Sharp.LeadingOrder.Pair

section Jellium.Upper.Sharp.LeadingOrder.Scene

/-!
# The bound at one node

We place the two dipoles, and follow the computation. The twins give discs for the first
approximations and for the echoes. Each term then gets a patch, either from its far bound or from
the refiner, and the rest is arithmetic.

A twin is an overlap as the synthesis delivers it, and a patch is a small disc for what the overlaps
miss. `Node.lean` and `Terms.lean` explain the numbers of the overlaps and of the terms. The main
statements are `Holds.middleTerm_le` and `Holds.endTerm_le`.
-/

open Finset Numerics Real Jellium.Math Jellium.Kick Jellium.Dipoles
open Jellium.Sharp.Sea Jellium.Sharp.Synth
open Complex (I)
open scoped ComplexConjugate

noncomputable section

namespace Jellium.Sharp.LeadingOrder

/-- The inputs of a node, with the exact geometry that they stand for: the vector between the
middles, the cosines of both tilts, and the azimuth. -/
structure Scene extends Node where
  r : Space
  (c c' φ : ℝ)

/-- Turn the vertical to `direction c φ`, and move the origin to `r`. -/
def placing (r : Space) (c φ : ℝ) : RigidMotion :=
  (polarRotation (arccos c) φ).toAffineIsometryEquiv.trans (.constVAdd ℝ Space r)

theorem polarRotation_up {c : ℝ} (h : |c| ≤ 1) (sign : ℕ) (φ : ℝ) :
    polarRotation (arccos c + sign * π) φ Dir.up = (-1 : ℝ) ^ sign • direction c φ := by
  ext i
  --> i : Fin 3
  --> ⊢ ((polarRotation (arccos c + ↑sign * π) φ) ↑Dir.up).ofLp i = ((-1) ^ sign • direction c φ).ofLp i
  fin_cases i <;> simp [polarRotation_apply, polarRotationFun, direction, Dir.up,
    sin_add_nat_mul_pi, cos_add_nat_mul_pi, sin_arccos, cos_arccos, abs_le.1 h] <;> ring

theorem placing_apply {c : ℝ} (h : |c| ≤ 1) (r : Space) (φ t : ℝ) :
    placing r c φ (t • Dir.up) = r + t • direction c φ := by
  simpa [placing] using congr(t • $(polarRotation_up h 0 φ))

namespace ShellDipole

theorem reverse_reverse (A : ShellDipole) : A.reverse.reverse = A :=
  congrArg (mk A.shell) (AffineIsometryEquiv.ext fun _ => by simp)

theorem IsAt.endpoint_eq {A : ShellDipole} {r n : Space} (h : A.IsAt r n) (e : ℕ) :
    A.endpoint e = r + ((-1) ^ e * (shell_length A.shell / 2)) • n := by
  rw [← h, endpoint]; congr; ext; /-> i✝ : Fin 3  ⊢ (onAxis …).ofLp i✝ = (((-1) ^ e * (shell_length A.shell / 2)) • ↑Dir.up).ofLp i✝ -/ simp [onAxis, Dir.up]

end ShellDipole

namespace Scene

variable (S : Scene)

/-- The first dipole (side 0), or the second with some sign. -/
abbrev dipoleAt (sign side : ℕ) : ShellDipole :=
  ⟨grid_shell S.job side,
    if side = 0 then placing S.r S.c 0 else if sign = 0 then placing 0 S.c' S.φ else
      (LinearIsometryEquiv.neg ℝ).toAffineIsometryEquiv.trans (placing 0 S.c' S.φ)⟩

/-- The axis of the second dipole. -/
def axis (sign : ℕ) : Space := (-1 : ℝ) ^ sign • direction S.c' S.φ

/-- The twin and the slip of overlap `o` come from a synthesis of the number `z`. -/
def Has (o sign : ℕ) (z : ℂ) : Prop :=
  ∃ ε, S.slips o = light_overlap_slip S.job o ε ∧
    Stands (synth_task S.job o) (S.twin o sign) z ε ∧ ‖z‖ ≤ 4 * synth_range (synth_task S.job o)

/-- The twin of overlap `o`, times its gain, is within its slip of `z`. -/
def Reads (o sign : ℕ) (z : ℂ) : Prop :=
  light_gain S.job o ≤ 1024 ∧ ‖z - light_gain S.job o * centre (S.twin o sign)‖ ≤ S.slips o / 2 ^ 32

/-- The energy of the two charges, blurred to the width `σ`. -/
abbrev energy (σ : ℝ) (sign : ℕ) : ℂ := jobSoft σ S.job (direction S.c 0) (S.axis sign) S.r

/-- The inputs of the node are right. -/
structure Holds : Prop extends PairChecks S.job where
  place : IsPlace S.tilt S.lean S.turn S.x S.y S.z S.c S.c' S.φ S.r
  refines : Refines S.refiner (grid_shell S.job 0) (grid_shell S.job 1)
  /-- Each twin stands for its overlap, for any rigid motions that put the dipoles in place. -/
  twins {o sign g h} : 0 < o ∧ o < 15 → sign < 2 → Places g S.r (direction S.c 0) →
    Places h 0 (S.axis sign) → S.Has o sign (taskOverlap (synth_task S.job o) g h)

variable {S} {sign side s t e f o term v v' : ℕ} {z V : ℂ}

theorem Reads.raw (h : S.Reads o sign z) : Raw (S.read o sign) (S.slips o) z := raw_scale h.1 h.2

theorem dipoleAt_other (hσ : sign < 2) : S.dipoleAt (1 - sign) 1 = (S.dipoleAt sign 1).reverse := by
  interval_cases sign; /-> hσ : 0 < 2  ⊢ S.dipoleAt (1 - 0) 1 = (S.dipoleAt 0 1).reverse -/ exacts [rfl, (S.dipoleAt 0 1).reverse_reverse.symm]

namespace Holds

local notation "𝐀" => S.dipoleAt sign 0
local notation "𝐁" => S.dipoleAt sign 1

variable (H : S.Holds) (hσ : sign < 2)
include H hσ

/-! ### The positions -/

theorem isAt : (𝐀).IsAt S.r (direction S.c 0) ∧ (𝐁).IsAt 0 (S.axis sign) := by
  refine ⟨placing_apply H.place.heights.1 _ _, fun t => ?_⟩
  --> t : ℝ  ⊢ (S.dipoleAt sign 1).motion (t • ↑Dir.up) = 0 + t • S.axis sign
  have := placing_apply H.place.heights.2 0 S.φ ((-1) ^ sign * t)
  --> this : (placing 0 S.c' S.φ) (((-1) ^ sign * t) • ↑Dir.up) = 0 + ((-1) ^ sign * t) • direction S.c' S.φ
  interval_cases sign <;> simpa [axis] using this

/-- A lookup encloses curve `k` at the true distance of the ends `e` and `f`. -/
theorem disc_look (k e f : ℕ) (he : e < 2 := by omega) :
    Disc (light_look k (S.spot sign e f)) (light_look_slip k (S.spot sign e f))
      (curve k (‖(𝐀).endpoint e - (𝐁).endpoint f‖ ^ 2)) := by
  apply H.lookups.disc_look
  --> ⊢ IsSquared (S.apart (2 * e + (f + sign) % 2)) ‖(S.dipoleAt sign 0).endpoint e - (S.dipoleAt sign 1).endpoint f‖
  rw [Node.apart, show (2 * e + (f + sign) % 2) / 2 = e by omega,
    show (2 * e + (f + sign) % 2) % 2 = (f + sign) % 2 by omega]
  --> ⊢ IsSquared (light_square e ((f + sign) % 2) (light_half (grid_shell S.job 0)) (light_half (grid_shell S.job 1)) S.tilt S.lean S.turn S.x S.y S.z) …
  convert H.place.isSquared he (Nat.mod_lt _ two_pos) (H.length_mem 0) (H.length_mem 1) using 2
  --> ⊢ … = S.r + ((-1) ^ e * (shell_length (grid_shell S.job 0) / 2)) • direction S.c 0 - ((-1) ^ ((f + sign) % 2) * (shell_length (grid_shell S.job 1) / 2)) • direction S.c' S.φ
  rw [(H.isAt hσ).1.endpoint_eq, (H.isAt hσ).2.endpoint_eq, axis, ← neg_one_pow_eq_pow_mod_two]
  --> ⊢ S.r + ((-1) ^ e * (shell_length (S.dipoleAt sign 0).shell / 2)) • direction S.c 0 - (0 + ((-1) ^ f * (shell_length (S.dipoleAt sign 1).shell / 2)) • (-1) ^ sign • direction S.c' S.φ) = … - ((-1) ^ (f + sign) * …) • direction S.c' S.φ
  module

/-! ### The first approximations -/

theorem reads_overlap (o : ℕ)
    (near : ‖z - taskOverlap (synth_task S.job o) (𝐀).motion (𝐁).motion‖ ≤ light_fault S.job o)
    (ho : 0 < o ∧ o < 15 := by omega) : S.Reads o sign z := by
  obtain ⟨ε, eq, stands⟩ := H.twins ho hσ (H.isAt hσ).1 (H.isAt hσ).2
  --> ε : ℝ;  eq : S.slips o = light_overlap_slip S.job o ε
  --> stands : Stands (synth_task S.job o) (S.twin o sign) (taskOverlap (synth_task S.job o) (S.dipoleAt sign 0).motion (S.dipoleAt sign 1).motion) ε ∧ ‖taskOverlap (synth_task S.job o) (S.dipoleAt sign 0).motion (S.dipoleAt sign 1).motion‖ ≤ 4 * synth_range (synth_task S.job o)
  rw [Reads, eq]
  --> ⊢ light_gain S.job o ≤ 1024 ∧ ‖z - ↑(light_gain S.job o) * centre (S.twin o sign)‖ ≤ ↑(light_overlap_slip S.job o ε) / 2 ^ 32
  exact H.near_read ho stands near

/-- The overlap of a table of one side with the inverse kick of the other. -/
theorem reads_kicked (hd : side < 2) (hs : s < 2) (ho : 0 < o ∧ o < 15)
    (uses : light_uses S.job o 1 0 side t (light_kick S.job (1 - side) s tabWholeKick) 1 = 1)
    (near : ‖z - pairing ((S.dipoleAt sign side).table t)
        ((S.dipoleAt sign (1 - side)).reverse.table (light_kick S.job (1 - side) s tabWholeKick))‖ ≤
      light_fault S.job o) : S.Reads o sign z := by
  refine H.reads_overlap hσ o (le_of_eq_of_le (congrArg (‖z - ·‖) ?_) near)
  --> ⊢ taskOverlap (synth_task S.job o) (S.dipoleAt sign 0).motion (S.dipoleAt sign 1).motion = pairing ((S.dipoleAt sign side).table t) ((S.dipoleAt sign (1 - side)).reverse.table (light_kick S.job (1 - side) s 11))
  have field : sea_is_field (light_kick S.job (1 - side) s tabWholeKick) = 1 :=
    (H.sea.shell (H.shell_lt (1 - side)) s).1.fields tabWholeKick
  obtain ⟨count, own, other⟩ := of_uses uses
  --> count : synth_factors (synth_task S.job o) = 1
  --> own : fitVec (synth_fit (synth_task S.job o) 0 side) = tableVec t
  --> other : fitVec (synth_fit (synth_task S.job o) 0 (1 - side)) = sourceVec (light_kick S.job (1 - side) s 11) 1
  rw [ShellDipole.reverse_table _ field, ShellDipole.table, ShellDipole.table, bar_transport,
    bar_tableVec_of_field field, taskOverlap, count, sum_range_one, ← pairing_eq_inner]
  --> ⊢ pairing ((transport (S.dipoleAt sign 0).motion) (fitVec (synth_fit (synth_task S.job o) 0 0))) ((transport (S.dipoleAt sign 1).motion) (fitVec (synth_fit (synth_task S.job o) 0 1))) = pairing ((transport (S.dipoleAt sign side).motion) (tableVec t)) ((transport (S.dipoleAt sign (1 - side)).motion) (inversion (tableVec (light_kick S.job (1 - side) s 11))))
  interval_cases side
  --> hd : 0 < 2;  uses : light_uses S.job o 1 0 0 t (light_kick S.job (1 - 0) s 11) 1 = 1
  --> near : ‖z - pairing ((S.dipoleAt sign 0).table t) ((S.dipoleAt sign (1 - 0)).reverse.table (light_kick S.job (1 - 0) s 11))‖ ≤ light_fault S.job o
  --> field : sea_is_field (light_kick S.job (1 - 0) s 11) = 1
  --> own : fitVec (synth_fit (synth_task S.job o) 0 0) = tableVec t
  --> other : fitVec (synth_fit (synth_task S.job o) 0 (1 - 0)) = sourceVec (light_kick S.job (1 - 0) s 11) 1
  --> ⊢ … = pairing ((transport (S.dipoleAt sign 0).motion) (tableVec t)) ((transport (S.dipoleAt sign (1 - 0)).motion) (inversion (tableVec (light_kick S.job (1 - 0) s 11))))
  · simp [own, other, sourceVec]
  --> hd : 1 < 2;  uses : light_uses S.job o 1 0 1 t (light_kick S.job (1 - 1) s 11) 1 = 1
  --> near : ‖z - pairing ((S.dipoleAt sign 1).table t) ((S.dipoleAt sign (1 - 1)).reverse.table (light_kick S.job (1 - 1) s 11))‖ ≤ light_fault S.job o
  --> field : sea_is_field (light_kick S.job (1 - 1) s 11) = 1
  --> own : fitVec (synth_fit (synth_task S.job o) 0 1) = tableVec t
  --> other : fitVec (synth_fit (synth_task S.job o) 0 (1 - 1)) = sourceVec (light_kick S.job (1 - 1) s 11) 1
  --> ⊢ … = pairing ((transport (S.dipoleAt sign 1).motion) (tableVec t)) ((transport (S.dipoleAt sign (1 - 1)).motion) (inversion (tableVec (light_kick S.job (1 - 1) s 11))))
  · rw [pairing_comm]; /-> ⊢ pairing … ((transport (S.dipoleAt sign 0).motion) (fitVec (synth_fit (synth_task S.job o) 0 0))) = … -/ simp [own, other, sourceVec]

theorem reads_direct (hd : side < 2) (hs : s < 2) :
    S.Reads (overlapDirectA + 2 * side + s) sign
      ((S.dipoleAt sign side).firstDirect (S.dipoleAt sign (1 - side)) s) := by
  refine H.reads_kicked hσ hd hs (by omega) (H.direct side hd s hs).1
    ((ShellDipole.near_firstDirect H.sea (H.shell_lt side) (H.shell_lt (1 - side)) hs).trans_eq ?_)
  --> ⊢ sea_form_error (sea_hole_table (S.dipoleAt sign side).shell 5) (sea_kick_table (2 * (S.dipoleAt sign (1 - side)).shell + s) 11) = light_fault S.job (1 + 2 * side + s)
  interval_cases side <;> interval_cases s <;> rfl

/-- The first approximation to `K`. Its overlap has a second product if both kicks have wakes. -/
theorem reads_pair (hs : s < 2) (ht : t < 2) :
    S.Reads (overlapPairs + 2 * s + t) sign ((𝐀).localPair 𝐁 s t) := by
  obtain ⟨first, second⟩ := holds_iff.1 (H.pairs s hs t ht).1
  --> first : light_uses S.job (7 + 2 * s + t) (1 + wake_shared (2 * grid_shell S.job 0 + s) (2 * grid_shell S.job 1 + t)) 0 0 (sea_kick_table (2 * grid_shell S.job 0 + s) 12) (sea_kick_table (2 * grid_shell S.job 1 + t) 12) 4 = 1
  --> second : wake_shared (2 * grid_shell S.job 0 + s) (2 * grid_shell S.job 1 + t) = 0 ∨ light_uses S.job (7 + 2 * s + t) 2 1 0 (wake_table (2 * grid_shell S.job 0 + s) 3) (wake_table (2 * grid_shell S.job 1 + t) 2) 0 = 1
  refine H.reads_overlap hσ _ ?_
  --> ⊢ ‖(S.dipoleAt sign 0).localPair (S.dipoleAt sign 1) s t - taskOverlap (synth_task S.job (7 + 2 * s + t)) (S.dipoleAt sign 0).motion (S.dipoleAt sign 1).motion‖ ≤ light_fault S.job (7 + 2 * s + t)
  rw [show light_fault S.job _ = 0 by interval_cases s <;> interval_cases t <;> rfl]
  --> ⊢ ‖(S.dipoleAt sign 0).localPair (S.dipoleAt sign 1) s t - taskOverlap (synth_task S.job (7 + 2 * s + t)) (S.dipoleAt sign 0).motion (S.dipoleAt sign 1).motion‖ ≤ 0
  obtain e | e := second.imp_right fun h => (of_uses h).imp_left fun e =>
    Nat.add_left_cancel (k := 1) ((of_uses first).1.symm.trans e)
  --> e : wake_shared (2 * grid_shell S.job 0 + s) (2 * grid_shell S.job 1 + t) = 0
  all_goals simp [taskOverlap, of_uses first, e, sum_range_succ, sourceVec, ShellDipole.localPair,
    ShellDipole.table, pairing_eq_inner, pow_succ,
    sea_is_field_iff.1 ((H.sea.shell (H.shell_lt 1) t).1.fields tabWholeField)]

/-- The first approximations of the exchange entries are `x ± i y`. -/
theorem reads_exchange (he : e < 2) :
    ∃ x y, S.Reads overlapEven sign x ∧ S.Reads overlapOdd sign y ∧
      x + (-1) ^ e * (I * y) = pairing ((𝐀).hole e) ((𝐁).hole (1 - e)) := by
  obtain ⟨near, size⟩ := (𝐀).near_hole H.sea (H.shell_lt 0) e
  --> near : ‖(S.dipoleAt sign 0).hole e - ((S.dipoleAt sign 0).table (sea_hole_table (S.dipoleAt sign 0).shell 0) + ((-1) ^ e * I) • (S.dipoleAt sign 0).table (sea_hole_table (S.dipoleAt sign 0).shell 1))‖ ≤ sea_hole_error (S.dipoleAt sign 0).shell
  --> size : ‖(S.dipoleAt sign 0).table (sea_hole_table (S.dipoleAt sign 0).shell 0) + ((-1) ^ e * I) • (S.dipoleAt sign 0).table (sea_hole_table (S.dipoleAt sign 0).shell 1)‖ = light_hole_norm (S.dipoleAt sign 0).shell
  obtain ⟨near', size'⟩ := (𝐁).near_hole H.sea (H.shell_lt 1) (1 - e)
  --> near' : ‖(S.dipoleAt sign 1).hole (1 - e) - ((S.dipoleAt sign 1).table (sea_hole_table (S.dipoleAt sign 1).shell 0) + ((-1) ^ (1 - e) * I) • (S.dipoleAt sign 1).table (sea_hole_table (S.dipoleAt sign 1).shell 1))‖ ≤ sea_hole_error (S.dipoleAt sign 1).shell
  --> size' : ‖(S.dipoleAt sign 1).table (sea_hole_table (S.dipoleAt sign 1).shell 0) + ((-1) ^ (1 - e) * I) • (S.dipoleAt sign 1).table (sea_hole_table (S.dipoleAt sign 1).shell 1)‖ = light_hole_norm (S.dipoleAt sign 1).shell
  have uses (c) (hc : c < 2) := (H.exchange c hc).imp of_uses of_uses
  refine ⟨_, taskOverlap (synth_task S.job 6) (𝐀).motion (𝐁).motion, H.reads_overlap hσ 5 ?_,
    H.reads_overlap hσ 6 (by simp [light_fault]), sub_add_cancel _ _⟩
  --> ⊢ ‖… - (-1) ^ e * (I * taskOverlap (synth_task S.job 6) (S.dipoleAt sign 0).motion (S.dipoleAt sign 1).motion) - taskOverlap (synth_task S.job 5) (S.dipoleAt sign 0).motion (S.dipoleAt sign 1).motion‖ ≤ light_fault S.job 5
  refine le_of_eq_of_le (congrArg _ ?_) (norm_pairing_sub_le near near' size size')
  --> ⊢ … = pairing ((S.dipoleAt sign 0).hole e) ((S.dipoleAt sign 1).hole (1 - e)) - pairing ((S.dipoleAt sign 0).table (sea_hole_table (S.dipoleAt sign 0).shell 0) + ((-1) ^ e * I) • (S.dipoleAt sign 0).table (sea_hole_table (S.dipoleAt sign 0).shell 1)) ((S.dipoleAt sign 1).table (sea_hole_table (S.dipoleAt sign 1).shell 0) + ((-1) ^ (1 - e) * I) • (S.dipoleAt sign 1).table (sea_hole_table (S.dipoleAt sign 1).shell 1))
  simp only [taskOverlap, uses 0 two_pos, uses 1 one_lt_two, sum_range_succ, ← pairing_eq_inner,
    sourceVec, map_smul, pairing_add, add_pairing, pairing_smul, smul_pairing, ShellDipole.table,
    light_hole]
  interval_cases e <;> simp [pow_succ] <;> grind only [Complex.I_sq]

/-! ### What the holes feel -/

/-- Reversing the second dipole conjugates its table, so the two signs give both echoes. -/
theorem reads_echoes (hd : side < 2) (hs : s < 2) :
    letI o := 13 - 2 * side + s
    letI echo := (S.dipoleAt sign side).echo (S.dipoleAt sign (1 - side)) s
    ∃ x y, S.Reads o sign x ∧ S.Reads o (1 - sign) (if side = 0 then conj y else y) ∧
      echo 0 = (1 - I) / 2 * x + (1 + I) / 2 * y ∧ echo 1 = (1 - I) / 2 * y + (1 + I) / 2 * x := by
  obtain ⟨field, table⟩ := H.sea.near_densities (H.shell_lt side) (H.sea.holes _ (H.shell_lt side))
  --> field : sea_is_field (sea_hole_table (grid_shell S.job side) 6) = 1
  --> table : Near (sea_hole_table (grid_shell S.job side) 6) (densities (hole (grid_shell S.job side) 1) (hole (grid_shell S.job side) (-1)))
  obtain ⟨x, y, hx, hy, first, second⟩ := (S.dipoleAt sign side).exists_echoes
    (B := S.dipoleAt sign (1 - side)) H.sea (H.shell_lt side) (H.shell_lt (1 - side)) hs table
  --> x y : ℂ
  --> hx : ‖x - pairing ((S.dipoleAt sign side).table (sea_hole_table (grid_shell S.job side) 6)) ((S.dipoleAt sign (1 - side)).reverse.table (sea_kick_table (2 * (S.dipoleAt sign (1 - side)).shell + s) 11))‖ ≤ sea_form_error (sea_hole_table (grid_shell S.job side) 6) (sea_kick_table (2 * (S.dipoleAt sign (1 - side)).shell + s) 11)
  --> hy : ‖y - pairing (bar ((S.dipoleAt sign side).table (sea_hole_table (grid_shell S.job side) 6))) ((S.dipoleAt sign (1 - side)).reverse.table (sea_kick_table (2 * (S.dipoleAt sign (1 - side)).shell + s) 11))‖ ≤ sea_form_error (sea_hole_table (grid_shell S.job side) 6) (sea_kick_table (2 * (S.dipoleAt sign (1 - side)).shell + s) 11)
  --> first : (S.dipoleAt sign side).echo (S.dipoleAt sign (1 - side)) s 0 = (1 - I) / 2 * x + (1 + I) / 2 * y
  --> second : (S.dipoleAt sign side).echo (S.dipoleAt sign (1 - side)) s 1 = (1 - I) / 2 * y + (1 + I) / 2 * x
  rw [show sea_form_error _ _ = light_fault S.job (13 - 2 * side + s) by
    interval_cases side <;> interval_cases s <;> rfl] at hx hy
  --> hx : … ≤ light_fault S.job (13 - 2 * side + s);  hy : … ≤ light_fault S.job (13 - 2 * side + s)
  have read {sign z} (hσ : sign < 2) :=
    H.reads_kicked hσ (z := z) hd hs (by omega) (H.direct side hd s hs).2
  --> read : ∀ {sign : ℕ} {z : ℂ}, sign < 2 → ‖z - pairing ((S.dipoleAt sign side).table (light_hole S.job side 6)) ((S.dipoleAt sign (1 - side)).reverse.table (light_kick S.job (1 - side) s 11))‖ ≤ light_fault S.job (13 - 2 * side + s) → S.Reads (13 - 2 * side + s) sign z
  refine ⟨x, y, read hσ hx, read (by omega) ?_, first, second⟩
  --> ⊢ ‖… - pairing ((S.dipoleAt (1 - sign) side).table (light_hole S.job side 6)) ((S.dipoleAt (1 - sign) (1 - side)).reverse.table (light_kick S.job (1 - side) s 11))‖ ≤ light_fault S.job (13 - 2 * side + s)
  interval_cases side
  --> hd : 0 < 2;  field : sea_is_field (sea_hole_table (grid_shell S.job 0) 6) = 1
  --> table : Near (sea_hole_table (grid_shell S.job 0) 6) (densities (hole (grid_shell S.job 0) 1) (hole (grid_shell S.job 0) (-1)))
  --> hx : ‖x - pairing ((S.dipoleAt sign 0).table (sea_hole_table (grid_shell S.job 0) 6)) ((S.dipoleAt sign (1 - 0)).reverse.table (sea_kick_table (2 * (S.dipoleAt sign (1 - 0)).shell + s) 11))‖ ≤ light_fault S.job (13 - 2 * 0 + s)
  --> hy : ‖y - pairing (bar ((S.dipoleAt sign 0).table (sea_hole_table (grid_shell S.job 0) 6))) ((S.dipoleAt sign (1 - 0)).reverse.table (sea_kick_table (2 * (S.dipoleAt sign (1 - 0)).shell + s) 11))‖ ≤ light_fault S.job (13 - 2 * 0 + s)
  --> first : (S.dipoleAt sign 0).echo (S.dipoleAt sign (1 - 0)) s 0 = (1 - I) / 2 * x + (1 + I) / 2 * y
  --> second : (S.dipoleAt sign 0).echo (S.dipoleAt sign (1 - 0)) s 1 = (1 - I) / 2 * y + (1 + I) / 2 * x
  --> read : ∀ {sign : ℕ} {z : ℂ}, sign < 2 → ‖z - pairing ((S.dipoleAt sign 0).table (light_hole S.job 0 6)) ((S.dipoleAt sign (1 - 0)).reverse.table (light_kick S.job (1 - 0) s 11))‖ ≤ light_fault S.job (13 - 2 * 0 + s) → S.Reads (13 - 2 * 0 + s) sign z
  --> ⊢ ‖(if 0 = 0 then (starRingEnd ℂ) y else y) - pairing ((S.dipoleAt (1 - sign) 0).table (light_hole S.job 0 6)) ((S.dipoleAt (1 - sign) (1 - 0)).reverse.table (light_kick S.job (1 - 0) s 11))‖ ≤ light_fault S.job (13 - 2 * 0 + s)
  · rwa [ite_eq_left rfl, ← RCLike.norm_conj, map_sub, Complex.conj_conj, conj_pairing,
      Nat.sub_zero, dipoleAt_other hσ, light_kick,
      ShellDipole.reverse_table _ ((H.sea.shell (H.shell_lt 1) s).1.fields tabWholeKick), bar_bar]
  --> hd : 1 < 2;  field : sea_is_field (sea_hole_table (grid_shell S.job 1) 6) = 1
  --> table : Near (sea_hole_table (grid_shell S.job 1) 6) (densities (hole (grid_shell S.job 1) 1) (hole (grid_shell S.job 1) (-1)))
  --> hx : ‖x - pairing ((S.dipoleAt sign 1).table (sea_hole_table (grid_shell S.job 1) 6)) ((S.dipoleAt sign (1 - 1)).reverse.table (sea_kick_table (2 * (S.dipoleAt sign (1 - 1)).shell + s) 11))‖ ≤ light_fault S.job (13 - 2 * 1 + s)
  --> hy : ‖y - pairing (bar ((S.dipoleAt sign 1).table (sea_hole_table (grid_shell S.job 1) 6))) ((S.dipoleAt sign (1 - 1)).reverse.table (sea_kick_table (2 * (S.dipoleAt sign (1 - 1)).shell + s) 11))‖ ≤ light_fault S.job (13 - 2 * 1 + s)
  --> first : (S.dipoleAt sign 1).echo (S.dipoleAt sign (1 - 1)) s 0 = (1 - I) / 2 * x + (1 + I) / 2 * y
  --> second : (S.dipoleAt sign 1).echo (S.dipoleAt sign (1 - 1)) s 1 = (1 - I) / 2 * y + (1 + I) / 2 * x
  --> read : ∀ {sign : ℕ} {z : ℂ}, sign < 2 → ‖z - pairing ((S.dipoleAt sign 1).table (light_hole S.job 1 6)) ((S.dipoleAt sign (1 - 1)).reverse.table (light_kick S.job (1 - 1) s 11))‖ ≤ light_fault S.job (13 - 2 * 1 + s) → S.Reads (13 - 2 * 1 + s) sign z
  --> ⊢ ‖(if 1 = 0 then (starRingEnd ℂ) y else y) - pairing ((S.dipoleAt (1 - sign) 1).table (light_hole S.job 1 6)) ((S.dipoleAt (1 - sign) (1 - 1)).reverse.table (light_kick S.job (1 - 1) s 11))‖ ≤ light_fault S.job (13 - 2 * 1 + s)
  · rwa [ite_eq_right one_ne_zero, dipoleAt_other hσ, light_hole, ShellDipole.reverse_table _ field]

/-- A disc for the echo of each hole. -/
theorem disc_echo (hd : side < 2) (hs : s < 2) (he : e < 2) :
    letI o := 13 - 2 * side + s
    letI x := light_echo side e (S.read o sign) (S.read o (1 - sign))
    Disc x (light_echo_slip x (S.read o sign) (S.read o (1 - sign)) (S.slips o))
      ((S.dipoleAt sign side).echo (S.dipoleAt sign (1 - side)) s e) := by
  obtain ⟨x, y, hx, hy, first, second⟩ := H.reads_echoes hσ hd hs
  --> x y : ℂ;  hx : S.Reads (13 - 2 * side + s) sign x
  --> hy : S.Reads (13 - 2 * side + s) (1 - sign) (if side = 0 then (starRingEnd ℂ) y else y)
  --> first : (S.dipoleAt sign side).echo (S.dipoleAt sign (1 - side)) s 0 = (1 - I) / 2 * x + (1 + I) / 2 * y
  --> second : (S.dipoleAt sign side).echo (S.dipoleAt sign (1 - side)) s 1 = (1 - I) / 2 * y + (1 + I) / 2 * x
  generalize 13 - 2 * side + s = o at *
  --> o : ℕ;  hx : S.Reads o sign x;  hy : S.Reads o (1 - sign) (if side = 0 then (starRingEnd ℂ) y else y)
  --> ⊢ Disc (light_echo side e (S.read o sign) (S.read o (1 - sign))) (light_echo_slip (light_echo side e (S.read o sign) (S.read o (1 - sign))) (S.read o sign) (S.read o (1 - sign)) (S.slips o)) …
  have other : Disc (if side = 0 then light_conj (S.read o (1 - sign)) else S.read o (1 - sign))
      (light_guard (S.read o (1 - sign)) (S.slips o) + 8) y := by
    split_ifs at hy ⊢
    --> h✝ : side = 0;  hy : S.Reads o (1 - sign) ((starRingEnd ℂ) y)
    --> ⊢ Disc (light_conj (S.read o (1 - sign))) (light_guard (S.read o (1 - sign)) (S.slips o) + 8) y
    exacts [hy.raw.conjugate.congr (Complex.conj_conj y), hy.raw.mono (Nat.le_add_right _ _)]
  rw [light_echo_slip, add_assoc]
  --> ⊢ Disc … (light_guard … (3 * (light_guard (S.read o sign) (S.slips o) + (light_guard (S.read o (1 - sign)) (S.slips o) + 8)) / 4 + 7)) …
  interval_cases e
  --> he : 0 < 2
  --> ⊢ Disc (light_echo side 0 (S.read o sign) (S.read o (1 - sign))) (light_guard (light_echo side 0 (S.read o sign) (S.read o (1 - sign))) …) ((S.dipoleAt sign side).echo (S.dipoleAt sign (1 - side)) s 0)
  · exact first ▸ hx.raw.combine other
  --> he : 1 < 2
  --> ⊢ Disc (light_echo side 1 (S.read o sign) (S.read o (1 - sign))) (light_guard (light_echo side 1 (S.read o sign) (S.read o (1 - sign))) …) ((S.dipoleAt sign side).echo (S.dipoleAt sign (1 - side)) s 1)
  · rw [second, add_comm (light_guard _ _)]; /-> ⊢ Disc … (light_guard … (3 * (… + 8 + light_guard (S.read o sign) (S.slips o)) / 4 + 7)) ((1 - I) / 2 * y + (1 + I) / 2 * x) -/ exact other.combine hx.raw

/-- The bounds on what the eight holes feel. We compute them for one sign only, since the other just
exchanges the second dipole's holes. -/
theorem felt_mem (side s e : ℕ) (lt : side < 2 ∧ s < 2 ∧ e < 2 := by omega) :
    (S.dipoleAt sign side).felt (S.dipoleAt sign (1 - side)) s e ∈
      Set.Icc 0 (S.felt (4 * side + 2 * s + (e + side * sign) % 2) / 2 ^ 24 : ℝ) := by
  obtain ⟨hd, hs, he⟩ := lt
  --> hd : side < 2;  hs : s < 2;  he : e < 2
  have bits {e} (he : e < 2) :
      letI n := 4 * side + 2 * s + e
      n / 4 = side ∧ n / 2 % 2 = s ∧ n % 2 = e := by
    omega
  refine ⟨norm_nonneg _, ?_⟩
  --> ⊢ … ≤ … / 2 ^ 24
  simp only [Node.felt, bits (Nat.mod_lt _ two_pos), light_felt]
  --> ⊢ … ≤ ↑(light_root (light_loss (light_share (grid_shell S.job side)) (light_echo side ((e + side * sign) % 2) (S.read (13 - 2 * side + s) 0) (S.read (13 - 2 * side + s) 1)) (light_echo_slip (light_echo side ((e + side * sign) % 2) (S.read (13 - 2 * side + s) 0) (S.read (13 - 2 * side + s) 1)) (S.read (13 - 2 * side + s) 0) (S.read (13 - 2 * side + s) 1) (S.slips (13 - 2 * side + s))))) / 2 ^ 24
  obtain rfl | rfl : side = 0 ∨ side = 1 := by omega
  --> ⊢ (S.dipoleAt sign 0).felt (S.dipoleAt sign (1 - 0)) s e ≤ ↑(light_root (light_loss (light_share (grid_shell S.job 0)) (light_echo 0 ((e + 0 * sign) % 2) (S.read (13 - 2 * 0 + s) 0) (S.read (13 - 2 * 0 + s) 1)) (light_echo_slip (light_echo 0 ((e + 0 * sign) % 2) (S.read (13 - 2 * 0 + s) 0) (S.read (13 - 2 * 0 + s) 1)) (S.read (13 - 2 * 0 + s) 0) (S.read (13 - 2 * 0 + s) 1) (S.slips (13 - 2 * 0 + s))))) / 2 ^ 24
  · rw [zero_mul, add_zero, Nat.mod_eq_of_lt he]
    --> ⊢ … ≤ ↑(light_root (light_loss (light_share (grid_shell S.job 0)) (light_echo 0 e (S.read (13 - 2 * 0 + s) 0) (S.read (13 - 2 * 0 + s) 1)) (light_echo_slip (light_echo 0 e (S.read (13 - 2 * 0 + s) 0) (S.read (13 - 2 * 0 + s) 1)) (S.read (13 - 2 * 0 + s) 0) (S.read (13 - 2 * 0 + s) 1) (S.slips (13 - 2 * 0 + s))))) / 2 ^ 24
    refine (S.dipoleAt 0 0).felt_le H.sea (H.shell_lt 0) (H.disc_echo two_pos hd hs he) ?_
    --> ⊢ S.dipoleAt sign (1 - 0) = S.dipoleAt 0 (1 - 0) ∨ S.dipoleAt sign (1 - 0) = (S.dipoleAt 0 (1 - 0)).reverse
    interval_cases sign
    --> hσ : 0 < 2
    --> ⊢ S.dipoleAt 0 (1 - 0) = S.dipoleAt 0 (1 - 0) ∨ S.dipoleAt 0 (1 - 0) = (S.dipoleAt 0 (1 - 0)).reverse
    exacts [.inl rfl, .inr rfl]
  --> ⊢ (S.dipoleAt sign 1).felt (S.dipoleAt sign (1 - 1)) s e ≤ ↑(light_root (light_loss (light_share (grid_shell S.job 1)) (light_echo 1 ((e + 1 * sign) % 2) (S.read (13 - 2 * 1 + s) 0) (S.read (13 - 2 * 1 + s) 1)) (light_echo_slip (light_echo 1 ((e + 1 * sign) % 2) (S.read (13 - 2 * 1 + s) 0) (S.read (13 - 2 * 1 + s) 1)) (S.read (13 - 2 * 1 + s) 0) (S.read (13 - 2 * 1 + s) 1) (S.slips (13 - 2 * 1 + s))))) / 2 ^ 24
  · refine ((𝐁).felt_le H.sea (H.shell_lt 1) (H.disc_echo hσ hd hs he) (.inl rfl)).trans_eq ?_
    --> ⊢ ↑(light_root (light_loss (light_share (S.dipoleAt sign 1).shell) (light_echo 1 e (S.read (13 - 2 * 1 + s) sign) (S.read (13 - 2 * 1 + s) (1 - sign))) (light_echo_slip (light_echo 1 e (S.read (13 - 2 * 1 + s) sign) (S.read (13 - 2 * 1 + s) (1 - sign))) (S.read (13 - 2 * 1 + s) sign) (S.read (13 - 2 * 1 + s) (1 - sign)) (S.slips (13 - 2 * 1 + s))))) / 2 ^ 24 = …
    interval_cases sign <;> interval_cases e <;> simp [light_echo, light_echo_slip, add_comm]

/-! ### The patches -/

omit hσ in
/-- What the overlaps miss of an entry is bounded by what its two holes feel. -/
theorem missed_le_felt (h : term < 6) :
    letI felt (e) := (S.dipoleAt sign (light_side term e)).felt
      (S.dipoleAt sign (1 - light_side term e)) (light_spin term) e
    ‖(𝐀).missed 𝐁 term‖ ≤ light_bound S.job term * 0x100000 * (felt 0 * felt 1) := by
  have small (s t) (hs : s < 2) (ht : t < 2) := (H.pairs s hs t ht).2
  --> small : ∀ (s t : ℕ), s < 2 → t < 2 → sea_peak (2 * grid_shell S.job 0 + s) + sea_peak (2 * grid_shell S.job 1 + t) < 1
  have comm (p q) : light_boost p q = light_boost q p := by simp only [light_boost, mul_comm]
  have a := H.shell_lt 0
  --> a : grid_shell S.job 0 < shell_count
  have b := H.shell_lt 1
  --> b : grid_shell S.job 1 < shell_count
  simp only [light_bound, ite_eq_left h, div_mul_cancel₀ _ (show (0x100000 : ℝ) ≠ 0 by simp)]
  --> ⊢ … ≤ light_boost (2 * grid_shell S.job 0 + if term = 3 then 1 else (term - 6) / 2 % 2) (2 * grid_shell S.job 1 + if term = 3 ∨ term = 5 then 0 else term % 2) * ((S.dipoleAt sign (light_side term 0)).felt (S.dipoleAt sign (1 - light_side term 0)) (light_spin term) 0 * (S.dipoleAt sign (light_side term 1)).felt (S.dipoleAt sign (1 - light_side term 1)) (light_spin term) 1)
  interval_cases term
  --> h : 0 < 6
  --> ⊢ ‖(S.dipoleAt sign 0).missed (S.dipoleAt sign 1) 0‖ ≤ light_boost (2 * grid_shell S.job 0 + if 0 = 3 then 1 else (0 - 6) / 2 % 2) (2 * grid_shell S.job 1 + if 0 = 3 ∨ 0 = 5 then 0 else 0 % 2) * ((S.dipoleAt sign (light_side 0 0)).felt (S.dipoleAt sign (1 - light_side 0 0)) (light_spin 0) 0 * (S.dipoleAt sign (light_side 0 1)).felt (S.dipoleAt sign (1 - light_side 0 1)) (light_spin 0) 1)
  iterate 2 exact (𝐀).norm_direct_sub_le H.sea a b (by simp) (small _ _ two_pos (by simp))
  --> h : 2 < 6
  --> ⊢ ‖(S.dipoleAt sign 0).missed (S.dipoleAt sign 1) 2‖ ≤ light_boost (2 * grid_shell S.job 0 + if 2 = 3 then 1 else (2 - 6) / 2 % 2) (2 * grid_shell S.job 1 + if 2 = 3 ∨ 2 = 5 then 0 else 2 % 2) * ((S.dipoleAt sign (light_side 2 0)).felt (S.dipoleAt sign (1 - light_side 2 0)) (light_spin 2) 0 * (S.dipoleAt sign (light_side 2 1)).felt (S.dipoleAt sign (1 - light_side 2 1)) (light_spin 2) 1)
  iterate 2
    rw [comm]
    exact (𝐁).norm_direct_sub_le H.sea b a
      (by simp) ((add_comm _ _).trans_lt (small _ _ (by simp) two_pos))
  --> h : 4 < 6
  --> ⊢ ‖(S.dipoleAt sign 0).missed (S.dipoleAt sign 1) 4‖ ≤ light_boost (2 * grid_shell S.job 0 + if 4 = 3 then 1 else (4 - 6) / 2 % 2) (2 * grid_shell S.job 1 + if 4 = 3 ∨ 4 = 5 then 0 else 4 % 2) * ((S.dipoleAt sign (light_side 4 0)).felt (S.dipoleAt sign (1 - light_side 4 0)) (light_spin 4) 0 * (S.dipoleAt sign (light_side 4 1)).felt (S.dipoleAt sign (1 - light_side 4 1)) (light_spin 4) 1)
  · exact (𝐀).norm_exchange_sub_le H.sea a b (small _ _ two_pos two_pos)
  --> h : 5 < 6
  --> ⊢ ‖(S.dipoleAt sign 0).missed (S.dipoleAt sign 1) 5‖ ≤ light_boost (2 * grid_shell S.job 0 + if 5 = 3 then 1 else (5 - 6) / 2 % 2) (2 * grid_shell S.job 1 + if 5 = 3 ∨ 5 = 5 then 0 else 5 % 2) * ((S.dipoleAt sign (light_side 5 0)).felt (S.dipoleAt sign (1 - light_side 5 0)) (light_spin 5) 0 * (S.dipoleAt sign (light_side 5 1)).felt (S.dipoleAt sign (1 - light_side 5 1)) (light_spin 5) 1)
  · rw [comm]
    --> ⊢ … ≤ light_boost … (2 * grid_shell S.job 0 + if 5 = 3 then 1 else (5 - 6) / 2 % 2) * …
    exact (𝐁).norm_exchange_sub_le H.sea b a ((add_comm _ _).trans_lt (small _ _ two_pos two_pos))

/-- The far bounds for the six entries. -/
theorem excess_le_far (term : ℕ) (h : term < 6 := by omega) :
    letI hole (e) :=
      S.felt (4 * light_side term e + 2 * light_spin term + (e + light_side term e * sign) % 2)
    ‖(𝐀).missed 𝐁 term‖ ≤ light_far S.job term (hole 0) (hole 1) / 2 ^ 32 := by
  have hole (e) (he : e < 2) :=
    H.felt_mem hσ (light_side term e) (light_spin term) e (by grind only [light_side, light_spin])
  --> hole : ∀ e < 2, (S.dipoleAt sign (light_side term e)).felt (S.dipoleAt sign (1 - light_side term e)) (light_spin term) e ∈ Set.Icc 0 (↑(S.felt (4 * light_side term e + 2 * light_spin term + (e + light_side term e * sign) % 2)) / 2 ^ 24)
  exact (H.missed_le_felt h).trans (H.le_far h (hole 0 two_pos) (hole 1 one_lt_two))

/-- The far bounds for the direct entries don't depend on the sign. -/
theorem missed_le_farDirect (h : term < 4) : ‖(𝐀).missed 𝐁 term‖ ≤ S.farDirect term / 2 ^ 32 := by
  convert H.excess_le_far hσ term using 3
  --> ⊢ S.farDirect term = light_far S.job term ((fun e => S.felt (4 * light_side term e + 2 * light_spin term + (e + light_side term e * sign) % 2)) 0) ((fun e => S.felt (4 * light_side term e + 2 * light_spin term + (e + light_side term e * sign) % 2)) 1)
  interval_cases sign <;> interval_cases term <;>
    simp [Node.farDirect, light_far, light_side, light_spin, mul_comm]

omit hσ in
/-- The last eight terms have bounds that hold at all nodes. -/
theorem missed_le_bound (h : 6 ≤ term ∧ term < 14) :
    ‖(𝐀).missed 𝐁 term‖ ≤ light_bounds S.job term / 2 ^ 32 := by
  refine le_trans ?_ (le_slip (H.ranges term h.2).2.2.2)
  --> ⊢ ‖(S.dipoleAt sign 0).missed (S.dipoleAt sign 1) term‖ ≤ light_bound S.job term
  have lt (n : ℕ) := n.mod_lt two_pos
  --> lt : ∀ (n : ℕ), n % 2 < 2
  simp (disch := omega) only [ShellDipole.missed, light_bound, ite_eq_right]
  split_ifs
  --> h✝ : term < 10
  --> ⊢ ‖(S.dipoleAt sign 0).jointLog (S.dipoleAt sign 1) ((term - 6) / 2 % 2) (term % 2) - (S.dipoleAt sign 0).pair (S.dipoleAt sign 1) ((term - 6) / 2 % 2) (term % 2)‖ ≤ light_log_error (2 * grid_shell S.job 0 + (term - 6) / 2 % 2) (2 * grid_shell S.job 1 + term % 2)
  · exact (𝐀).norm_jointLog_sub_le H.sea (H.shell_lt 0) (H.shell_lt 1) (lt _) (lt _)
      (H.pairs _ (lt _) _ (lt _)).2
  --> h✝ : ¬term < 10
  --> ⊢ ‖(S.dipoleAt sign 0).pair (S.dipoleAt sign 1) ((term - 6) / 2 % 2) (term % 2) - (S.dipoleAt sign 0).localPair (S.dipoleAt sign 1) ((term - 6) / 2 % 2) (term % 2)‖ ≤ light_pair_error (2 * grid_shell S.job 0 + (term - 6) / 2 % 2) (2 * grid_shell S.job 1 + term % 2)
  · exact (𝐀).norm_pair_sub_le H.sea (H.shell_lt 0) (H.shell_lt 1) H.wakes (lt _) (lt _)

/-- If the refiner answers, its patch is right, since it gets the arguments that it expects. -/
theorem patch_higherOrders (h : term < 14) (stake : ℕ) :
    0 < S.higherOrders sign term stake →
    Patch (S.higherOrders sign term stake) ((𝐀).missed 𝐁 term) := by
  obtain ⟨⟨hc, hc'⟩, tilt, lean, turn, middle⟩ := H.place
  --> tilt : Disc S.tilt 6 { re := S.c, im := √(1 - S.c ^ 2) }
  --> lean : Disc S.lean 6 { re := S.c', im := √(1 - S.c' ^ 2) }
  --> turn : Disc S.turn 6 { re := cos S.φ, im := sin S.φ }
  --> middle : IsCoordinate S.x (S.r.ofLp 0) 1 ∧ IsCoordinate S.y (S.r.ofLp 1) 1 ∧ IsCoordinate S.z (S.r.ofLp 2) 1
  --> hc : |S.c| ≤ 1;  hc' : |S.c'| ≤ 1
  have side (e) : light_side term e < 2 := by grind only [light_side]
  have echo (e) (he : e < 2) :=
    (H.disc_echo hσ (side e) (s := light_spin term) (by grind only [light_spin]) he).congr
      (w := (𝐀).echoOf 𝐁 term e) <| by
        --> e : ℕ;  he : e < 2
        --> ⊢ (S.dipoleAt sign (light_side term e)).echo (S.dipoleAt sign (1 - light_side term e)) (light_spin term) e = (S.dipoleAt sign 0).echoOf (S.dipoleAt sign 1) term e
        rw [ShellDipole.echoOf, ← light_side, ← light_spin]
        --> ⊢ … = if light_side term e = 0 then (S.dipoleAt sign 0).echo (S.dipoleAt sign 1) (light_spin term) e else (S.dipoleAt sign 1).echo (S.dipoleAt sign 0) (light_spin term) e
        have := side e
        --> this : light_side term e < 2
        interval_cases light_side term e <;> rfl
  have angle (θ) : cis θ = ⟨cos θ, sin θ⟩ := by simp [cis, Complex.ext_iff]
  refine H.refines (θ := arccos S.c + (0 : ℕ) * π) (θ' := arccos S.c' + sign * π) (r := S.r) _ 𝐀 𝐁 h
    ⟨rfl, rfl⟩ ?_ ⟨?_, ?_, angle S.φ ▸ turn.mono (by simp)⟩
    (by simpa [Fin.forall_fin_succ, IsLength] using middle)
    ⟨(echo 0 two_pos).mono (le_max_left _ _), (echo 1 one_lt_two).mono (le_max_right _ _)⟩
  --> ⊢ (S.dipoleAt sign 0).IsAt S.r ((polarRotation (arccos S.c + ↑0 * π) 0) ↑Dir.up) ∧ (S.dipoleAt sign 1).IsAt 0 ((polarRotation (arccos S.c' + ↑sign * π) S.φ) ↑Dir.up)
  · rw [polarRotation_up hc, polarRotation_up hc', pow_zero, one_smul]; /-> ⊢ (S.dipoleAt sign 0).IsAt S.r (direction S.c 0) ∧ (S.dipoleAt sign 1).IsAt 0 ((-1) ^ sign • direction S.c' S.φ) -/ exact H.isAt hσ
  --> ⊢ Disc S.tilt 22 (cis (arccos S.c + ↑0 * π))
  · simpa [angle, sin_arccos, cos_arccos, abs_le.1 hc] using tilt.mono (f := 22) (by simp)
  --> ⊢ Disc (if sign = 0 then S.lean else light_minus S.lean) 22 (cis (arccos S.c' + ↑sign * π))
  · interval_cases sign <;> [refine (lean.mono (by simp)).congr ?_; refine lean.minus.congr ?_] <;>
      simp [angle, sin_arccos, cos_arccos, abs_le.1 hc', Complex.ext_iff]

/-- The patch that we use is right, whether we refine or not. -/
theorem patch {bound worth cofactor : ℕ} (le : ‖(𝐀).missed 𝐁 term‖ ≤ bound / 2 ^ 32) (h : term < 14)
    (eq : (𝐀).missed 𝐁 term = z) : Patch (S.refined sign worth term bound cofactor) z := by
  simp only [Node.refined, light_better, ← eq]
  split_ifs with _ better
  --> _ : light_threshold < light_stake (light_weight worth cofactor) bound
  --> better : 0 < S.higherOrders sign term (light_stake (light_weight worth cofactor) bound) ∧ light_patch_slip (S.higherOrders sign term (light_stake (light_weight worth cofactor) bound)) < bound
  --> ⊢ Patch (S.higherOrders sign term (light_stake (light_weight worth cofactor) bound)) ((S.dipoleAt sign 0).missed (S.dipoleAt sign 1) term)
  exacts [H.patch_higherOrders hσ h _ better.1, patch_even le, patch_even le]

/-! ### The arithmetic -/

/-- One spin of the second dipole, given a disc for the exchange. -/
theorem le_channel {x x' : ℕ} {X : ℂ} (worth : ℕ) (hs : s < 2) (hV : Disc v v' V)
    (hX : Disc x x' X) :
    (V * (𝐀).channel 𝐁 s X).re ≤ S.channel sign worth s v v' x x' / 2 ^ 52 - 1 := by
  unfold Node.channel
  extract_lets a₀ b₀ far p a a' whole q b b' other half change change' bras phase phase'
  --> a₀ b₀ far p a a' whole q b b' other half change change' bras phase phase' : ℕ;  patch✝ : ℕ → ℕ
  --> ⊢ … ≤ ↑(light_close v v' minor✝ minor'✝ (light_own S.job 2) (light_own_slip S.job 2) (light_mend c✝ k✝) (light_mend_slip c✝ (S.slips (7 + s)) k✝) (patch✝ (6 + s)) (light_mend d✝ m✝) (light_mend_slip d✝ (S.slips (10 - s)) m✝) (patch✝ (9 - s))) / 2 ^ 52 - 1
  have hp : Patch p ((𝐀).direct 𝐁 s - (𝐀).firstDirect 𝐁 s) :=
    H.patch hσ (H.missed_le_farDirect hσ (by omega)) (by omega) (by interval_cases s <;> rfl)
  have hq : Patch q ((𝐁).direct 𝐀 s - (𝐁).firstDirect 𝐀 s) :=
    H.patch hσ (H.missed_le_farDirect hσ (by omega)) (by omega) (by interval_cases s <;> rfl)
  have ha : Disc a a' _ := (H.reads_direct hσ two_pos hs).raw.mend hp
  --> ha : Disc a a' ((S.dipoleAt sign 0).direct (S.dipoleAt sign 1) s)
  have hb : Disc b b' _ := (H.reads_direct hσ one_lt_two hs).raw.mend hq
  --> hb : Disc b b' ((S.dipoleAt sign 1).direct (S.dipoleAt sign 0) s)
  have own := H.disc_own (𝐁).motion 1
  -- The error of `a` comes last, so that it meets the whole second entry.
  --> own : Disc (light_own S.job 1) (light_own_slip S.job 1) { shell := grid_shell S.job 1, motion := (S.dipoleAt sign 1).motion }.entry
  have changed : Disc change change' _ :=
    (((H.disc_own (𝐀).motion 0).add (.self a)).mul hb (own.scaled hX a)).shift
      ((own.add hb).le_times ha.le)
  -- The mutual phase has the modulus 1, and so magnifies no error.
  have turned : Disc phase phase' ((𝐀).mutualPhase 𝐁 s) :=
    ((H.disc_look hσ s 0 0).rotated (H.disc_look hσ s 1 1).conjugate
      (by simp [curve, hs, cis]) .zero).congr
      (by simp only [curve, ite_eq_left hs, add_zero]; /-> ⊢ cis (phase_value 0 s (‖(S.dipoleAt sign 0).endpoint 0 - (S.dipoleAt sign 1).endpoint 0‖ ^ 2)) * (starRingEnd ℂ) (cis (phase_value 0 s (‖(S.dipoleAt sign 0).endpoint 1 - (S.dipoleAt sign 1).endpoint 1‖ ^ 2))) = (S.dipoleAt sign 0).mutualPhase (S.dipoleAt sign 1) s -/ rfl)
  have unit : ‖(𝐀).mutualPhase 𝐁 s‖ = 1 := by simp [ShellDipole.mutualPhase, cis]
  have owns := H.disc_owns (𝐀).motion (𝐁).motion
  --> owns : Disc (light_own S.job 2) (light_own_slip S.job 2) ({ shell := grid_shell S.job 0, motion := (S.dipoleAt sign 0).motion }.entry * { shell := grid_shell S.job 1, motion := (S.dipoleAt sign 1).motion }.entry)
  have second := H.reads_pair hσ one_lt_two (t := 1 - s) (by omega)
  --> second : S.Reads (7 + 2 * 1 + (1 - s)) sign ((S.dipoleAt sign 0).localPair (S.dipoleAt sign 1) 1 (1 - s))
  rw [show 7 + 2 * 1 + (1 - s) = 10 - s by omega] at second
  --> second : S.Reads (10 - s) sign ((S.dipoleAt sign 0).localPair (S.dipoleAt sign 1) 1 (1 - s))
  refine le_close hV ((turned.rotated changed unit (turned.pred.times owns)).congr (by ring)) owns
      ((H.reads_pair hσ two_pos hs).raw.mend ?_) ?_ (second.raw.mend ?_) ?_ <;>
    exact H.patch hσ (H.missed_le_bound (by omega)) (by omega) (by interval_cases s <;> rfl)

/-- The bound for both spins of the second dipole, given a disc for the energy. -/
theorem le_reduced (hV : Disc v v' V) :
    (V * (𝐀).reduced 𝐁).re ≤ S.signed sign v v' / 2 ^ 52 - 2 := by
  unfold Node.signed
  extract_lets worth even odd slip a₀ b₀ far p a a' q b swap
  --> worth even odd slip a₀ b₀ far p a a' q b swap : ℕ
  --> ⊢ … ≤ ↑(S.channel sign worth 0 v v' swap (light_mul_slip swap a a' b (light_mend_slip b₀ slip q) 0) + S.channel sign worth 1 v v' light_zero 0) / 2 ^ 52 - 2
  have ha : Disc a a' (-(𝐀).exchange 𝐁) := by
    obtain ⟨x, y, hx, hy, eq⟩ := H.reads_exchange hσ two_pos
    --> x y : ℂ;  hx : S.Reads 5 sign x;  hy : S.Reads 6 sign y
    --> eq : x + (-1) ^ 0 * (I * y) = pairing ((S.dipoleAt sign 0).hole 0) ((S.dipoleAt sign 1).hole (1 - 0))
    exact ((hx.raw.add (hy.raw.quarter.mono (by simp [odd]))).mend
      (H.patch hσ (term := 4) (by interval_cases sign <;> exact H.excess_le_far hσ 4) (by simp)
        (by simpa [ShellDipole.missed] using eq.symm))).minus
  have hb : Disc b (light_mend_slip b₀ slip q) ((𝐁).exchange 𝐀) := by
    obtain ⟨x, y, hx, hy, eq⟩ := H.reads_exchange hσ one_lt_two
    --> x y : ℂ;  hx : S.Reads 5 sign x;  hy : S.Reads 6 sign y
    --> eq : x + (-1) ^ 1 * (I * y) = pairing ((S.dipoleAt sign 0).hole 1) ((S.dipoleAt sign 1).hole (1 - 1))
    rw [pairing_comm] at eq
    --> eq : x + (-1) ^ 1 * (I * y) = pairing ((S.dipoleAt sign 1).hole (1 - 1)) ((S.dipoleAt sign 0).hole 1)
    exact (hx.raw.add hy.raw.quarter.minus).mend
      (H.patch hσ (term := 5) (by unfold far; /-> ⊢ ‖(S.dipoleAt sign 0).missed (S.dipoleAt sign 1) 5‖ ≤ ↑(light_far S.job 5 (S.felt (4 + sign)) (S.felt 1)) / 2 ^ 32 -/ interval_cases sign <;> exact H.excess_le_far hσ 5)
        (by simp) (by simpa [ShellDipole.missed] using eq.symm))
  grw [ShellDipole.reduced, mul_add, Complex.add_re, ← neg_mul,
    H.le_channel hσ worth two_pos hV (ha.times hb), H.le_channel hσ worth one_lt_two hV .zero]
  --> ⊢ ↑(S.channel sign worth 0 v v' (light_mul a b light_zero) (light_mul_slip (light_mul a b light_zero) a a' b (light_mend_slip b₀ slip q) 0)) / 2 ^ 52 - 1 + (↑(S.channel sign worth 1 v v' light_zero 0) / 2 ^ 52 - 1) ≤ …
  push_cast [swap]; /-> ⊢ … ≤ (↑(S.channel sign worth 0 v v' (light_mul a b light_zero) (light_mul_slip (light_mul a b light_zero) a a' b (light_mend_slip b₀ slip q) 0)) + ↑(S.channel sign worth 1 v v' light_zero 0)) / 2 ^ 52 - 2 -/ linarith

/-- We restore the unit and the single determinants. -/
theorem le_scaled {M : ℝ} (h : (V / light_unit S.job * (𝐀).reduced 𝐁).re ≤ M) :
    (V * onShells (remainder dataPhase) (shell_length (grid_shell S.job 0))
        (shell_length (grid_shell S.job 1)) (direction S.c 0, S.axis sign) S.r).re ≤
      jobScale S.job * M := by
  have a := H.shell_lt 0
  --> a : grid_shell S.job 0 < shell_count
  have b := H.shell_lt 1
  --> b : grid_shell S.job 1 < shell_count
  refine le_of_eq_of_le ?_ (mul_le_mul_of_nonneg_left h H.scale_spec.1)
  --> ⊢ … = jobScale S.job * (V / ↑(light_unit S.job) * (S.dipoleAt sign 0).reduced (S.dipoleAt sign 1)).re
  rw [← Complex.re_ofReal_mul,
    show onShells _ _ _ _ _ = remainder dataPhase (𝐀).ends (𝐁).ends from ?_,
    ShellDipole.remainder_eq H.sea a b fun s hs t ht =>
      ShellDipole.joint H.sea a b hs ht (H.pairs s hs t ht).2]
  --> ⊢ (V * (seaDet 1 ((S.dipoleAt sign 0).kick 0) * seaDet 1 ((S.dipoleAt sign 0).kick 1) * (seaDet 1 ((S.dipoleAt sign 1).kick 0) * seaDet 1 ((S.dipoleAt sign 1).kick 1)) * …)).re = (↑(jobScale S.job) * (V / ↑(light_unit S.job) * (S.dipoleAt sign 0).reduced (S.dipoleAt sign 1))).re
  · simp only [ShellDipole.seaDet_kick, (survival_spec H.sea a).1, (survival_spec H.sea b).1,
      jobScale]
    --> ⊢ (V * (↑(survival (grid_shell S.job 0)) * ↑(survival (grid_shell S.job 1)) * …)).re = (↑(light_unit S.job * (survival (grid_shell S.job 0) * survival (grid_shell S.job 1))) * …).re
    have := Complex.ofReal_ne_zero.2 H.unit_pos.ne'
    --> this : ↑(light_unit S.job) ≠ 0
    congr 1; push_cast; /-> ⊢ V * … = ↑(light_unit S.job) * (↑(survival (grid_shell S.job 0)) * ↑(survival (grid_shell S.job 1))) * … -/ field
  --> ⊢ … = remainder dataPhase (S.dipoleAt sign 0).ends (S.dipoleAt sign 1).ends
  · simp only [onShells, ShellDipole.ends, (H.isAt hσ).1.endpoint_eq, (H.isAt hσ).2.endpoint_eq,
      centred, Prod.mk_add_mk]
    congr 2 <;> module

omit hσ

theorem kernel_eq (d : ℝ) (sign : ℕ) :
    dataMove.kernel (d • direction S.c 0) = dataMove.kernel (d • Dir.up) ∧
    dataMove.kernel (d • S.axis sign) = dataMove.kernel (d • Dir.up) := by
  constructor <;> apply dataMove.kernel_congr <;> simp [axis, norm_smul, Dir.up,
    norm_direction (abs_le.1 H.place.heights.1), norm_direction (abs_le.1 H.place.heights.2)]

include hσ in
/-- The sharper energy also has the middle range between the four pairs of tips. -/
theorem energy_eq :
    S.energy shell_core sign / light_unit S.job =
      S.energy move_blur sign / light_unit S.job + ∑ e ∈ range 2, ∑ f ∈ range 2,
        tipCharge (grid_shell S.job 0) e * tipCharge (grid_shell S.job 1) f / light_unit S.job *
          curve 2 (‖(𝐀).endpoint e - (𝐁).endpoint f‖ ^ 2) := by
  rw [energy, jobSoft, Brake.shellSoft_eq_add (σ := shell_core) (σ' := move_blur)
    (by linarith [H.lookups.core]) (by linarith [H.lookups.blur])]
  --> ⊢ (Brake.shellSoft move_blur (grid_shell S.job 0) (grid_shell S.job 1) (direction S.c 0) (S.axis sign) S.r + dataMove.tipEnergy (shell_length (grid_shell S.job 0) • direction S.c 0) (shell_length (grid_shell S.job 1) • S.axis sign) S.r fun t => move_blurred shell_core t - move_blurred move_blur t) / ↑(light_unit S.job) = …
  simp only [Move.tipEnergy, H.kernel_eq _ sign, (H.isAt hσ).1.endpoint_eq,
    (H.isAt hσ).2.endpoint_eq]
  simp [sum_range_succ, tipCharge, curve, move_middle, smul_smul, inv_mul_eq_div, ← sub_eq_add_neg]
  ring

/-- A term of the grid about the middles consists of both signs. -/
theorem middleTerm_le_add {r : ℝ} {M : ℕ → ℝ} (hr : S.r = r • Dir.up)
    (h : ∀ sign < 2, (S.energy shell_core sign / light_unit S.job *
      (S.dipoleAt sign 0).reduced (S.dipoleAt sign 1)).re ≤ M sign) :
    middleTerm (jobSoft shell_core S.job) (remainder dataPhase) (shell_length (grid_shell S.job 0))
        (shell_length (grid_shell S.job 1)) r (direction S.c 0) (direction S.c' S.φ) ≤
      jobScale S.job * (M 0 + M 1) := by
  simpa only [energy, axis, pow_zero, pow_one, neg_smul, one_smul, hr, middleTerm, Complex.add_re,
      mul_add] using
    add_le_add (H.le_scaled two_pos (h 0 two_pos)) (H.le_scaled one_lt_two (h 1 one_lt_two))

/-- **A node of the grid about the middles.** -/
theorem middleTerm_le {r : ℝ} (middles : grid_at_ends S.job = 0) (hr : S.r = r • Dir.up)
    (energy : ∀ sign < 2, S.Has overlapEnergy sign (S.energy move_blur sign)) :
    middleTerm (jobSoft shell_core S.job) (remainder dataPhase) (shell_length (grid_shell S.job 0))
        (shell_length (grid_shell S.job 1)) r (direction S.c 0) (direction S.c' S.φ) ≤
      jobScale S.job * (S.value / 2 ^ 52 - 4) := by
  refine (H.middleTerm_le_add (M := (S.middle · / 2 ^ 52 - 2)) hr
    fun sign hσ => H.le_reduced hσ ?_).trans_eq
    (by simp only [Node.value, middles, ite_true, Nat.cast_add]; /-> ⊢ jobScale S.job * (↑(S.middle 0) / 2 ^ 52 - 2 + (↑(S.middle 1) / 2 ^ 52 - 2)) = jobScale S.job * ((↑(S.middle 0) + ↑(S.middle 1)) / 2 ^ 52 - 4) -/ ring)
  --> sign : ℕ;  hσ : sign < 2  ⊢ (long)
  obtain ⟨ε, eq, stands⟩ := energy sign hσ
  --> ε : ℝ;  eq : S.slips 0 = light_overlap_slip S.job 0 ε
  --> stands : Stands (synth_task S.job 0) (S.twin 0 sign) (S.energy move_blur sign) ε ∧ ‖S.energy move_blur sign‖ ≤ 4 * synth_range (synth_task S.job 0)
  --> ⊢ (long)
  refine ((H.disc_tips 1 1).mul (H.disc_look hσ 2 1 1) <|
    (H.disc_tips 1 0).mul (H.disc_look hσ 2 1 0) <| (H.disc_tips 0 1).mul (H.disc_look hσ 2 0 1) <|
    (H.disc_tips 0 0).mul (H.disc_look hσ 2 0 0) <| eq ▸ H.disc_energy stands).congr ?_
  simp only [H.energy_eq hσ, sum_range_succ, sum_range_zero]
  ring

/-- **A node of the grid about two close ends.** -/
theorem endTerm_le {s : ℝ} {m : Space} (ends : grid_at_ends S.job ≠ 0)
    (up : direction S.c 0 = Dir.up)
    (hr : S.r = s • m - (shell_length (grid_shell S.job 0) / 2) • Dir.up +
      (shell_length (grid_shell S.job 1) / 2) • direction S.c' S.φ) :
    endTerm dataMove (remainder dataPhase) (shell_length (grid_shell S.job 0))
        (shell_length (grid_shell S.job 1)) s (direction S.c' S.φ) m ≤
      jobScale S.job * (S.value / 2 ^ 52 - 4) := by
  have each {sign} (hσ : sign < 2) := H.le_scaled hσ (H.le_reduced hσ (H.disc_tips 0 sign))
  --> each : ∀ {sign : ℕ}, sign < 2 → (tipCharge (grid_shell S.job 0) 0 * tipCharge (grid_shell S.job 1) sign * onShells (remainder dataPhase) (shell_length (grid_shell S.job 0)) (shell_length (grid_shell S.job 1)) (direction S.c 0, S.axis sign) S.r).re ≤ jobScale S.job * (↑(S.signed sign (light_tips S.job 0 sign) (light_tips_slip S.job)) / 2 ^ 52 - 2)
  have both := add_le_add (each two_pos) (each one_lt_two)
  simp only [axis, pow_zero, pow_one, neg_smul, one_smul, hr, up, tipCharge, ↓reduceIte,
    one_ne_zero, mul_assoc] at both
  simp only [endTerm, Node.value, ends, ite_false, mul_add, Complex.add_re, Nat.cast_add]
  linarith

end Holds

end Scene

end Jellium.Sharp.LeadingOrder

end

end Jellium.Upper.Sharp.LeadingOrder.Scene

section Jellium.Upper.Sharp.LeadingOrder.Glance

/-!
# A glance at a ring

The grid has to reach far, but most of its rings contribute next to nothing. For those we replace
each factor by a bound on its modulus that holds at all azimuths, and visit none of the nodes.

A ring consists of the nodes with one distance and two given tilts. On it each overlap is a short
cosine series in the azimuth, and its mass bounds that series by the moduli of its terms. The main
statement is `OnRing.le_glance`.
-/

open Finset Numerics Real Jellium.Math Jellium.Kick Jellium.Growth Jellium.Dipoles
open Jellium.Sharp.Sea Jellium.Sharp.Synth
open Complex (I)
open scoped ComplexConjugate

noncomputable section

namespace Jellium.Sharp.LeadingOrder

/-- The bound for each node of a ring, from the sizes and slips of its overlaps. -/
def glance (job clearance : ℕ) (size slip : ℕ → ℕ) : ℝ :=
  light_glance job clearance (size 0)
    (∑ s ∈ range 2, light_change job (size (1 + s) + size (13 + s)) (size (3 + s) + size (11 + s))
      (light_twist clearance s))
    (size 5 + slip 6 + (size 13 + size 11)) (size 6 + slip 5 + (size 13 + size 11))
    (∑ o ∈ range 4, size (7 + o))

variable {x e f s t o sign side : ℕ} {z : ℂ} {a b k : ℝ}

theorem div_le_succ (n d : ℕ) : (n / d : ℝ) ≤ (n / d : ℕ) + 1 :=
  Nat.floor_div_eq_div (K := ℝ) n d ▸ (Nat.lt_floor_add_one _).le

/-- Shared pairs magnify the minor a little, and add a term of the second order. -/
theorem norm_bracket_le {Z G K L K' L' : ℂ} (h : ‖K‖ ≤ a ∧ ‖L‖ ≤ a) (h' : ‖K'‖ ≤ b ∧ ‖L'‖ ≤ b)
    (le : a + b ≤ k) (lt : k < 1) :
    ‖bracket Z G K L K' L'‖ ≤ (‖Z‖ + ‖G‖ * ((a + b) * k)) / (1 - k) := by
  have ⟨ha, hb⟩ := And.intro ((norm_nonneg _).trans h.1) ((norm_nonneg _).trans h'.1)
  --> ha : 0 ≤ a;  hb : 0 ≤ b
  have pred {z : ℂ} {a} (h : ‖z‖ ≤ a) : ‖z.exp - 1‖ ≤ a * exp a := by
    refine le_trans ?_ (mul_le_mul h (exp_le_exp.2 h) (exp_nonneg _) ((norm_nonneg _).trans h))
    --> ⊢ ‖Complex.exp z - 1‖ ≤ ‖z‖ * rexp ‖z‖
    simpa using Complex.norm_exp_sub_sum_le_norm_mul_exp z 1
  have grow := (exp_le_exp.2 le).trans (exp_bound_div_one_sub_of_interval (by linarith) lt)
  --> grow : rexp (a + b) ≤ 1 / (1 - k)
  have : 0 ≤ k := by linarith
  grw [div_eq_mul_one_div, ← grow, ← le, exp_add, bracket, norm_add_le, norm_mul, norm_mul,
    norm_mul, norm_add_le, norm_mul, norm_mul, norm_add_le, pred h.2, pred h'.2,
    Complex.norm_exp_le_exp_norm, Complex.norm_exp_le_exp_norm, h.2, h'.2,
    h.1.trans (le_mul_of_one_le_right ha (one_le_exp hb)),
    h'.1.trans (le_mul_of_one_le_right hb (one_le_exp ha))]
  --> ⊢ rexp a * rexp b * ‖Z‖ + ‖G‖ * (a * rexp a * (b * rexp b + a * rexp b) + b * rexp b * (b * rexp a)) ≤ (‖Z‖ + ‖G‖ * ((a + b) * (a + b))) * (rexp a * rexp b)
  linarith [show 0 ≤ ‖G‖ * a * b * exp a * exp b by positivity]

/-- The mixed terms cancel in the product of two numbers near `x + i y` and `x - i y`. -/
theorem norm_mul_conjugates_le {u v x y : ℂ} (hu : ‖u - (x + I * y)‖ ≤ a)
    (hv : ‖v - (x - I * y)‖ ≤ a) : ‖u * v‖ ≤ (‖x‖ + a) ^ 2 + (‖y‖ + a) ^ 2 := by
  rw [show u * v = x ^ 2 + y ^ 2 + (x + I * y) * (v - (x - I * y)) +
      (u - (x + I * y)) * (x - I * y + (v - (x - I * y))) by grind only [Complex.I_sq]]
  --> ⊢ ‖x ^ 2 + y ^ 2 + (x + I * y) * (v - (x - I * y)) + (u - (x + I * y)) * (x - I * y + (v - (x - I * y)))‖ ≤ (‖x‖ + a) ^ 2 + (‖y‖ + a) ^ 2
  refine (norm_add_le_of_le
    (norm_add_le_of_le (norm_add_le _ _) (norm_mul_le_of_le (norm_add_le _ _) hv))
    (norm_mul_le_of_le hu (norm_add_le_of_le (norm_sub_le _ _) hv))).trans ?_
  --> ⊢ ‖x ^ 2‖ + ‖y ^ 2‖ + (‖x‖ + ‖I * y‖) * a + a * (‖x‖ + ‖I * y‖ + a) ≤ (‖x‖ + a) ^ 2 + (‖y‖ + a) ^ 2
  simp only [norm_mul, norm_pow, Complex.norm_I]
  --> ⊢ ‖x‖ ^ 2 + ‖y‖ ^ 2 + (‖x‖ + 1 * ‖y‖) * a + a * (‖x‖ + 1 * ‖y‖ + a) ≤ (‖x‖ + a) ^ 2 + (‖y‖ + a) ^ 2
  linarith [sq_nonneg a]

namespace Scene

variable (S : Scene) (mass : ℕ → ℕ)

/-- The size of an overlap on the ring. -/
def size (o : ℕ) : ℕ := light_ring_size S.job o (mass o) (S.slips o)

/-- Twice a lower bound on the four distances between the ends. -/
def clearance : ℕ := light_clearance S.job S.tilt S.lean S.z

/-- The node lies on a ring with these masses. -/
structure OnRing : Prop extends S.Holds where
  charts : EndChecks
  cases : Grid.CaseChecks
  massLe : ∀ o < 15, MassLe o (fun sign => 2 ^ 29 * centre (S.twin o sign)) (mass o)

namespace OnRing

local notation "𝐀" => S.dipoleAt sign 0
local notation "𝐁" => S.dipoleAt sign 1

variable {S mass} (H : S.OnRing mass) (hσ : sign < 2)
include H hσ

/-- The clearance holds on the whole ring, because the heights of the ends don't depend on the
azimuth. -/
theorem clearance_le (e f : ℕ) : S.clearance / 2 ≤ ‖(𝐀).endpoint e - (𝐁).endpoint f‖ := by
  have reach {x} {c s : ℝ} (side n : ℕ) (hd : side < 2) (hc : |c| ≤ 1) (h : Disc x 6 ⟨c, s⟩) :
      |(-1) ^ n * (2 ^ 23 * shell_length (grid_shell S.job side) * c)| ≤
        light_gap (light_along 0 (light_half (grid_shell S.job side)) (light_re x)) 0x400000000 +
          (4 : ℝ) := by
    obtain ⟨_, _⟩ := H.length_mem side
    --> left✝ : 0 ≤ shell_length (grid_shell S.job side);  right✝ : shell_length (grid_shell S.job side) ≤ 128
    have := IsLength.along (t := shell_length (grid_shell S.job side) / 2) (δ := 1)
      (n := light_half (grid_shell S.job side)) (isLength_round (by linarith) (by linarith)) two_pos
      (abs_le.2 ⟨by linarith, by linarith⟩) (by simp) hc h.parts.1
    --> this : IsCoordinate (light_along 0 (light_half (grid_shell S.job side)) (light_re x)) ((-1) ^ 0 * (shell_length (grid_shell S.job side) / 2 * c)) (1 + 3)
    rw [abs_mul, abs_neg_one_pow, one_mul, cast_gap, ← sub_le_iff_le_add']
    --> ⊢ |… * c| - |↑… - ↑17179869184| ≤ 4
    refine (abs_sub_abs_le_abs_sub _ _).trans (abs_le.2 ⟨?_, ?_⟩) <;> push_cast <;>
      linarith [abs_le.1 this]
  have first := abs_le.1 (reach 0 e two_pos H.place.heights.1 H.place.tilt)
  --> first : -(↑(light_gap (light_along 0 (light_half (grid_shell S.job 0)) (light_re S.tilt)) 17179869184) + 4) ≤ (-1) ^ e * (2 ^ 23 * shell_length (grid_shell S.job 0) * S.c) ∧ (-1) ^ e * (2 ^ 23 * shell_length (grid_shell S.job 0) * S.c) ≤ ↑(light_gap (light_along 0 (light_half (grid_shell S.job 0)) (light_re S.tilt)) 17179869184) + 4
  have second := abs_le.1 (reach 1 (f + sign) one_lt_two H.place.heights.2 H.place.lean)
  --> second : -(↑(light_gap (light_along 0 (light_half (grid_shell S.job 1)) (light_re S.lean)) 17179869184) + 4) ≤ (-1) ^ (f + sign) * (2 ^ 23 * shell_length (grid_shell S.job 1) * S.c') ∧ (-1) ^ (f + sign) * (2 ^ 23 * shell_length (grid_shell S.job 1) * S.c') ≤ ↑(light_gap (light_along 0 (light_half (grid_shell S.job 1)) (light_re S.lean)) 17179869184) + 4
  grw [clearance, light_clearance, Nat.cast_div_le, cast_tsub, div_div, div_le_iff₀ (by norm_num),
    max_le_iff]
  --> ⊢ ↑S.z - ↑((fun side angle => light_gap (light_along 0 (light_half (grid_shell S.job side)) (light_re angle)) 17179869184) 0 S.tilt + (fun side angle => light_gap (light_along 0 (light_half (grid_shell S.job side)) (light_re angle)) 17179869184) 1 S.lean + 17179869200) ≤ … * (↑8388608 * 2) ∧ 0 ≤ ‖(S.dipoleAt sign 0).endpoint e - (S.dipoleAt sign 1).endpoint f‖ * (↑8388608 * 2)
  refine ⟨?_, by positivity⟩
  --> ⊢ ↑S.z - ↑((fun side angle => light_gap (light_along 0 (light_half (grid_shell S.job side)) (light_re angle)) 17179869184) 0 S.tilt + (fun side angle => light_gap (light_along 0 (light_half (grid_shell S.job side)) (light_re angle)) 17179869184) 1 S.lean + 17179869200) ≤ ‖(S.dipoleAt sign 0).endpoint e - (S.dipoleAt sign 1).endpoint f‖ * (↑8388608 * 2)
  grw [← PiLp.norm_apply_le _ 2, ← le_norm_self, (H.isAt hσ).1.endpoint_eq,
    (H.isAt hσ).2.endpoint_eq]
  --> ⊢ … ≤ (S.r + ((-1) ^ e * (shell_length (S.dipoleAt sign 0).shell / 2)) • direction S.c 0 - (0 + ((-1) ^ f * (shell_length (S.dipoleAt sign 1).shell / 2)) • S.axis sign)).ofLp 2 * (↑8388608 * 2)
  simp [axis, direction, pow_add] at second ⊢
  --> second : -4 ≤ (-1) ^ f * (-1) ^ sign * … + … ∧ (-1) ^ f * (-1) ^ sign * (2 ^ 23 * shell_length (grid_shell S.job 1) * S.c') ≤ ↑(light_gap (light_along 0 (light_half (grid_shell S.job 1)) (light_re S.lean)) 17179869184) + 4
  --> ⊢ ↑S.z ≤ (S.r.ofLp 2 + (-1) ^ e * (shell_length (grid_shell S.job 0) / 2) * S.c - (-1) ^ f * (shell_length (grid_shell S.job 1) / 2) * ((-1) ^ sign * S.c')) * (8388608 * 2) + (↑(light_gap (light_along 0 (light_half (grid_shell S.job 0)) (light_re S.tilt)) 17179869184) + ↑(light_gap (light_along 0 (light_half (grid_shell S.job 1)) (light_re S.lean)) 17179869184) + 17179869200)
  linarith [abs_le.1 H.place.middle.2.2]

/-- Distant electrons hardly turn each other's phase. -/
theorem twist_le (hs : s < 2) : ‖(𝐀).mutualPhase 𝐁 s - 1‖ ≤ light_twist S.clearance s / 2 ^ 32 := by
  have one (e) : ‖cis (dataPhase s ((𝐀).endpoint e - (𝐁).endpoint e)) - 1‖ ≤
      min 2 (strip_beyond s 3 (8 * S.clearance)) := by
    refine le_min (by grw [norm_sub_le]; norm_num) ((norm_cis_sub_one_le _).trans ?_)
    --> ⊢ |dataPhase s …| ≤ strip_beyond s 3 (8 * S.clearance)
    simpa [(continues_complexPhase s).real, extent] using
      (H.charts.phase (H.charts.atHeight_ofSpace ((𝐀).endpoint e - (𝐁).endpoint e)) hs 3).beyond
        (i := 8 * S.clearance) ((le_layerOf (by simp)).2
          (by push_cast [ComplexPoint.re_ofSpace]; /-> ⊢ 8 * ↑S.clearance * (1 / 16) ≤ ‖(S.dipoleAt sign 0).endpoint e - (S.dipoleAt sign 1).endpoint e‖ -/ linarith [H.clearance_le hσ e e]))
  grw [light_twist, ← le_slip (by grw [min_le_left]; norm_num), ShellDipole.mutualPhase,
    show ∀ u v : ℂ, u * conj v - 1 = u - 1 + u * conj (v - 1) by simp [mul_sub], norm_add_le,
    norm_mul, RCLike.norm_conj, one 0, one 1, norm_cis, one_mul, two_mul]

theorem centre_le (ho : o < 11) : ‖centre (S.twin o sign)‖ ≤ mass o / 2 ^ 29 := by
  have := (ite_eq_left ho).mp (H.massLe o (by omega)) sign hσ
  --> this : ‖(fun sign => 2 ^ 29 * centre (S.twin o sign)) sign‖ ≤ ↑(mass o)
  norm_num at this; /-> this : 536870912 * ‖centre (S.twin o sign)‖ ≤ ↑(mass o) -/ linarith

/-- The size of the energy. -/
theorem energy_le (h : S.Has overlapEnergy sign (S.energy move_blur sign)) :
    ‖S.energy shell_core sign / light_unit S.job‖ ≤
      (S.size mass 0 + light_tips_size S.job * light_middle S.clearance) / 2 ^ 32 := by
  obtain ⟨ε, eq, stands⟩ := h
  --> ε : ℝ;  eq : S.slips 0 = light_overlap_slip S.job 0 ε
  --> stands : Stands (synth_task S.job 0) (S.twin 0 sign) (S.energy move_blur sign) ε ∧ ‖S.energy move_blur sign‖ ≤ 4 * synth_range (synth_task S.job 0)
  have middle (e f) :
      ‖curve 2 (‖(𝐀).endpoint e - (𝐁).endpoint f‖ ^ 2)‖ ≤ light_middle S.clearance := by
    simp only [curve, lt_irrefl, ite_false, Complex.norm_real, light_middle, H.cases.move_middle_eq]
    --> ⊢ ‖∫ (u : ℝ) in Set.Ioc move_blur⁻¹ shell_core⁻¹, 2 / √π * rexp (-… ^ 2 * u ^ 2)‖ ≤ ∫ (u : ℝ) in Set.Ioc move_blur⁻¹ shell_core⁻¹, 2 / √π * rexp (-(↑S.clearance / 2) ^ 2 * u ^ 2)
    refine MeasureTheory.norm_integral_le_of_norm_le (Continuous.integrableOn_Ioc (by fun_prop))
      (.of_forall fun u => ?_)
    --> u : ℝ
    --> ⊢ ‖2 / √π * rexp (-‖(S.dipoleAt sign 0).endpoint e - (S.dipoleAt sign 1).endpoint f‖ ^ 2 * u ^ 2)‖ ≤ 2 / √π * rexp (-(↑S.clearance / 2) ^ 2 * u ^ 2)
    grw [norm_of_nonneg (by positivity), ← H.clearance_le hσ]
  grw [H.energy_eq hσ, norm_add_le, norm_le_insert' _ (centre _), (H.disc_energy stands).le, ← eq,
    H.centre_le hσ (by simp), norm_sum_le_of_le _ fun e he => norm_sum_le_of_le _ fun f hf =>
      norm_mul_le_of_le (H.disc_tips e f ⟨mem_range.1 he, mem_range.1 hf⟩).le_most (middle e f)]
  --> ⊢ ↑(mass 0) / 2 ^ 29 + ↑(S.slips 0) / 2 ^ 32 + ∑ b ∈ range 2, ∑ b_1 ∈ range 2, ↑(light_most (light_tips S.job b b_1) (light_tips_slip S.job)) / 2 ^ 29 * light_middle S.clearance ≤ …
  simp [size, light_ring_size, light_tips_size, sum_range_succ]
  linarith

/-- The size of a first approximation. -/
theorem read_le (h : S.Reads o sign z) (ho : o < 11 := by omega) :
    ‖z‖ ≤ (8 * light_gain S.job o * mass o + S.slips o) / 2 ^ 32 := by
  grw [norm_le_insert' z (_ * _), h.2, norm_mul, H.centre_le hσ ho, Complex.norm_natCast]; /-> ⊢ ↑(light_gain S.job o) * (↑(mass o) / 2 ^ 29) + ↑(S.slips o) / 2 ^ 32 ≤ … -/ linarith

/-- The squares of what both holes of a dipole feel are bounded by the real parts of their
echoes. -/
theorem felt_le (hd : side < 2) (hs : s < 2) :
    letI felt := (S.dipoleAt sign side).felt (S.dipoleAt sign (1 - side)) s
    light_bounds S.job (2 * side + s) * (felt 0 ^ 2 + felt 1 ^ 2) ≤
      S.size mass (13 - 2 * side + s) / 2 ^ 19 := by
  obtain ⟨x, y, hx, hy, first, second⟩ := H.reads_echoes hσ hd hs
  --> x y : ℂ;  hx : S.Reads (13 - 2 * side + s) sign x
  --> hy : S.Reads (13 - 2 * side + s) (1 - sign) (if side = 0 then (starRingEnd ℂ) y else y)
  --> first : (S.dipoleAt sign side).echo (S.dipoleAt sign (1 - side)) s 0 = (1 - I) / 2 * x + (1 + I) / 2 * y
  --> second : (S.dipoleAt sign side).echo (S.dipoleAt sign (1 - side)) s 1 = (1 - I) / 2 * y + (1 + I) / 2 * x
  have loss (e) : (S.dipoleAt sign side).felt (S.dipoleAt sign (1 - side)) s e ^ 2 ≤
      -2 * ((S.dipoleAt sign side).echo (S.dipoleAt sign (1 - side)) s e).re := by
    grw [ShellDipole.felt, ShellDipole.echo, ← ShellDipole.reverse_kick,
      excitation_le_scattered
        (ShellDipole.isKick _ _) (ShellDipole.proj_hole H.sea (H.shell_lt side) e) le_rfl (by simp),
      scattered, zero_mul, sub_zero]
  obtain ⟨o, eq, _, _, term⟩ :
      ∃ o, 13 - 2 * side + s = o ∧ 11 ≤ o ∧ o < 15 ∧ (o - 9) % 4 = 2 * side + s :=
    ⟨_, rfl, by omega⟩
  rw [eq] at hx hy ⊢
  --> hy : S.Reads o (1 - sign) (if side = 0 then (starRingEnd ℂ) y else y);  hx : S.Reads o sign x
  --> ⊢ … ≤ ↑(S.size mass o) / 2 ^ 19
  have even := (ite_eq_right (by omega)).mp (H.massLe o ‹_›)
  --> even : |((fun sign => 2 ^ 29 * centre (S.twin o sign)) 0 + (fun sign => 2 ^ 29 * centre (S.twin o sign)) 1).re| ≤ 2 * ↑(mass o)
  have even := mul_le_mul_of_nonneg_left (abs_le.1 even).1 (light_gain S.job o).cast_nonneg
  --> even : ↑(light_gain S.job o) * -(2 * ↑(mass o)) ≤ ↑(light_gain S.job o) * …
  have real {sign z} (h : S.Reads o sign z) := (abs_le.1 ((Complex.abs_re_le_norm _).trans h.2)).1
  --> real : ∀ {sign : ℕ} {z : ℂ}, S.Reads o sign z → -(↑(S.slips o) / 2 ^ 32) ≤ (z - ↑(light_gain S.job o) * centre (S.twin o sign)).re
  have ⟨hx, hy⟩ := And.intro (real hx) (real hy)
  --> hx : -(↑(S.slips o) / 2 ^ 32) ≤ (x - ↑(light_gain S.job o) * centre (S.twin o sign)).re
  --> hy : -(↑(S.slips o) / 2 ^ 32) ≤ (… - ↑(light_gain S.job o) * centre (S.twin o (1 - sign))).re
  simp (disch := omega) only [size, light_ring_size, ite_eq_right, term]
  --> ⊢ … ≤ ↑(light_bounds S.job (2 * side + s) * (8 * light_gain S.job o * mass o + S.slips o) / 2048 + 1) / 2 ^ 19
  grw [Nat.cast_succ, ← div_le_succ, Nat.cast_mul, mul_div_assoc, mul_div_assoc, loss, loss,
    first, second]
  --> ⊢ … * (-2 * ((1 - I) / 2 * x + (1 + I) / 2 * y).re + -2 * ((1 - I) / 2 * y + (1 + I) / 2 * x).re) ≤ ↑(light_bounds S.job (2 * side + s)) * (↑… / ↑2048 / 2 ^ 19)
  gcongr
  --> ⊢ … + … ≤ … / 2 ^ 19
  interval_cases sign <;> norm_num [apply_ite Complex.re] at even hx hy ⊢ <;> linarith

omit hσ in
/-- The far bound for an entry, with its product replaced by the mean of the squares. -/
theorem missed_le (term : ℕ) (h : term < 6 := by omega) :
    letI felt (e) := (S.dipoleAt sign (light_side term e)).felt
      (S.dipoleAt sign (1 - light_side term e)) (light_spin term) e
    ‖(𝐀).missed 𝐁 term‖ ≤ light_bounds S.job term * (felt 0 ^ 2 + felt 1 ^ 2) / 2 ^ 13 := by
  grw [H.missed_le_felt h, ← two_mul_le_add_sq, le_slip (H.ranges term (by omega)).2.2.2,
    ← light_bounds]
  --> ⊢ ↑(light_bounds S.job term) / 2 ^ 32 * 1048576 * (… * …) ≤ ↑(light_bounds S.job term) * (2 * (fun e => (S.dipoleAt sign (light_side term e)).felt (S.dipoleAt sign (1 - light_side term e)) (light_spin term) e) 0 * (fun e => (S.dipoleAt sign (light_side term e)).felt (S.dipoleAt sign (1 - light_side term e)) (light_spin term) e) 1) / 2 ^ 13
  exacts [by linarith, mul_nonneg (norm_nonneg _) (norm_nonneg _)]

/-- How much each dipole can change the other's entry. -/
theorem direct_le (hd : side < 2) (hs : s < 2) :
    ‖(S.dipoleAt sign side).direct (S.dipoleAt sign (1 - side)) s‖ ≤
      (S.size mass (1 + 2 * side + s) + S.size mass (13 - 2 * side + s)) / 2 ^ 32 := by
  have miss := H.missed_le (sign := sign) (2 * side + s)
  simp only [light_side, light_spin, show 2 * side + s < 4 by omega, ite_true,
    show (2 * side + s) / 2 = side by omega, show (2 * side + s) % 2 = s by omega] at miss
  --> miss : ‖(S.dipoleAt sign 0).missed (S.dipoleAt sign 1) (2 * side + s)‖ ≤ ↑(light_bounds S.job (2 * side + s)) * ((S.dipoleAt sign side).felt (S.dipoleAt sign (1 - side)) s 0 ^ 2 + (S.dipoleAt sign side).felt (S.dipoleAt sign (1 - side)) s 1 ^ 2) / 2 ^ 13
  grw [norm_le_insert' _ (ShellDipole.firstDirect _ _ _), H.read_le hσ (H.reads_direct hσ hd hs),
    show (_ : ℂ) - _ = (𝐀).missed 𝐁 (2 * side + s) by
      interval_cases side <;> interval_cases s <;> rfl,
    miss, H.felt_le hσ hd hs, size.eq_1 _ _ (1 + _ + _), light_ring_size]
  simp (disch := omega) only [ite_eq_left, ite_eq_right]
  --> ⊢ (8 * ↑(light_gain S.job (1 + 2 * side + s)) * ↑(mass (1 + 2 * side + s)) + ↑(S.slips (1 + 2 * side + s))) / 2 ^ 32 + ↑(S.size mass (13 - 2 * side + s)) / 2 ^ 19 / 2 ^ 13 ≤ (↑(8 * light_gain S.job (1 + 2 * side + s) * mass (1 + 2 * side + s) + S.slips (1 + 2 * side + s)) + ↑(S.size mass (13 - 2 * side + s))) / 2 ^ 32
  push_cast; /-> ⊢ … ≤ (8 * ↑(light_gain S.job (1 + 2 * side + s)) * ↑(mass (1 + 2 * side + s)) + ↑(S.slips (1 + 2 * side + s)) + ↑(S.size mass (13 - 2 * side + s))) / 2 ^ 32 -/ linarith

/-- The size of the exchange. -/
theorem exchange_le :
    letI far : ℝ := S.size mass 13 + S.size mass 11
    ‖(𝐀).exchange 𝐁 * (𝐁).exchange 𝐀‖ ≤ ((S.size mass 5 + S.slips overlapOdd + far) ^ 2 +
      (S.size mass 6 + S.slips overlapEven + far) ^ 2) / 2 ^ 64 := by
  -- What the overlaps miss of either entry is covered by the echoes of both dipoles.
  have miss {e} (he : e < 2) :
      ‖(𝐀).missed 𝐁 (termExchangeAB + e)‖ ≤ (S.size mass 13 + S.size mass 11) / 2 ^ 32 := by
    have both := add_le_add (H.felt_le hσ two_pos two_pos) (H.felt_le hσ one_lt_two two_pos)
    --> both : ↑(light_bounds S.job (2 * 0 + 0)) * ((S.dipoleAt sign 0).felt (S.dipoleAt sign (1 - 0)) 0 0 ^ 2 + (S.dipoleAt sign 0).felt (S.dipoleAt sign (1 - 0)) 0 1 ^ 2) + ↑(light_bounds S.job (2 * 1 + 0)) * ((S.dipoleAt sign 1).felt (S.dipoleAt sign (1 - 1)) 0 0 ^ 2 + (S.dipoleAt sign 1).felt (S.dipoleAt sign (1 - 1)) 0 1 ^ 2) ≤ ↑(S.size mass (13 - 2 * 0 + 0)) / 2 ^ 19 + ↑(S.size mass (13 - 2 * 1 + 0)) / 2 ^ 19
    have same : ∀ n ∈ [2, 4, 5], light_bounds S.job n = light_bounds S.job 0 := by
      simp [light_bounds, light_bound]
    have pos (A B : ShellDipole) (e) : 0 ≤ light_bounds S.job 0 * A.felt B 0 e ^ 2 := by positivity
    grw [H.missed_le _]
    --> ⊢ ↑(light_bounds S.job (4 + e)) * ((fun e_1 => (S.dipoleAt sign (light_side (4 + e) e_1)).felt (S.dipoleAt sign (1 - light_side (4 + e) e_1)) (light_spin (4 + e)) e_1) 0 ^ 2 + (fun e_1 => (S.dipoleAt sign (light_side (4 + e) e_1)).felt (S.dipoleAt sign (1 - light_side (4 + e) e_1)) (light_spin (4 + e)) e_1) 1 ^ 2) / 2 ^ 13 ≤ …
    interval_cases e <;> simp [light_side, light_spin, same 2, same 4, same 5] at both ⊢ <;>
      linarith [pos 𝐀 𝐁 0, pos 𝐀 𝐁 1, pos 𝐁 𝐀 0, pos 𝐁 𝐀 1]
  -- So both entries are close to `x ± i y`, for the same centres `x` and `y`.
  let c (o) : ℂ := light_gain S.job o * centre (S.twin o sign)
  have near {e} (he : e < 2) : ‖(𝐀).missed 𝐁 (termExchangeAB + e) +
        pairing ((𝐀).hole e) ((𝐁).hole (1 - e)) - (c 5 + (-1) ^ e * (I * c 6))‖ ≤
      (S.size mass 13 + S.size mass 11 + (S.slips overlapEven + S.slips overlapOdd)) / 2 ^ 32 := by
    obtain ⟨x, y, hx, hy, eq⟩ := H.reads_exchange hσ he
    --> x y : ℂ;  hx : S.Reads 5 sign x;  hy : S.Reads 6 sign y
    --> eq : x + (-1) ^ e * (I * y) = pairing ((S.dipoleAt sign 0).hole e) ((S.dipoleAt sign 1).hole (1 - e))
    grw [← eq, add_sub_assoc, add_sub_add_comm, ← mul_sub, ← mul_sub, norm_add_le, norm_add_le,
      norm_mul, norm_mul, miss he, hx.2, hy.2]
    --> ⊢ (↑(S.size mass 13) + ↑(S.size mass 11)) / 2 ^ 32 + (↑(S.slips 5) / 2 ^ 32 + ‖(-1) ^ e‖ * (‖I‖ * (↑(S.slips 6) / 2 ^ 32))) ≤ …
    simp [add_div]
  grw [norm_mul_conjugates_le (x := c 5) (y := c 6)
    (le_of_eq_of_le (by simp [ShellDipole.missed]) (near two_pos))
    (le_of_eq_of_le (by simp [ShellDipole.missed, pairing_comm, sub_eq_add_neg]) (near one_lt_two)),
    norm_mul, norm_mul, H.centre_le hσ (by simp), H.centre_le hσ (by simp)]
  --> ⊢ (‖↑(light_gain S.job 5)‖ * (↑(mass 5) / 2 ^ 29) + (↑(S.size mass 13) + ↑(S.size mass 11) + (↑(S.slips 5) + ↑(S.slips 6))) / 2 ^ 32) ^ 2 + (‖↑(light_gain S.job 6)‖ * (↑(mass 6) / 2 ^ 29) + (↑(S.size mass 13) + ↑(S.size mass 11) + (↑(S.slips 5) + ↑(S.slips 6))) / 2 ^ 32) ^ 2 ≤ …
  simp [size.eq_1 _ _ 5, size.eq_1 _ _ 6, light_ring_size]
  --> ⊢ (↑(light_gain S.job 5) * (↑(mass 5) / 2 ^ 29) + …) ^ 2 + (↑(light_gain S.job 6) * (↑(mass 6) / 2 ^ 29) + …) ^ 2 ≤ ((8 * ↑(light_gain S.job 5) * ↑(mass 5) + ↑(S.slips 5) + ↑(S.slips 6) + …) ^ 2 + (8 * ↑(light_gain S.job 6) * ↑(mass 6) + ↑(S.slips 6) + ↑(S.slips 5) + …) ^ 2) / 2 ^ 64
  linarith

/-- The size of the shared pairs in one sea. -/
theorem shared_le (hs : s < 2) (ht : t < 2) :
    letI M : ℝ := S.size mass (7 + 2 * s + t) / 2 ^ 32
    ‖(𝐀).pair 𝐁 s t‖ ≤ M ∧ ‖(𝐀).jointLog 𝐁 s t‖ ≤ M := by
  have ⟨pair, log⟩ : (𝐀).missed 𝐁 (7 + 2 * s + t + 3) = (𝐀).pair 𝐁 s t - (𝐀).localPair 𝐁 s t ∧
      (𝐀).missed 𝐁 (7 + 2 * s + t - 1) = (𝐀).jointLog 𝐁 s t - (𝐀).pair 𝐁 s t := by
    interval_cases s <;> interval_cases t <;> exact ⟨rfl, rfl⟩
  have pair := pair ▸ H.missed_le_bound (by omega)
  --> pair : ‖…‖ ≤ ↑(light_bounds S.job (7 + 2 * s + t + 3)) / 2 ^ 32
  have log := log ▸ H.missed_le_bound (by omega)
  --> log : ‖…‖ ≤ ↑(light_bounds S.job (7 + 2 * s + t - 1)) / 2 ^ 32
  simp (disch := omega) only [size, light_ring_size, ite_eq_left, ite_eq_right]
  --> ⊢ … ≤ ↑(8 * light_gain S.job (7 + 2 * s + t) * mass (7 + 2 * s + t) + S.slips (7 + 2 * s + t) + light_bounds S.job (7 + 2 * s + t + 3) + light_bounds S.job (7 + 2 * s + t - 1)) / 2 ^ 32 ∧ … ≤ ↑(8 * light_gain S.job (7 + 2 * s + t) * mass (7 + 2 * s + t) + S.slips (7 + 2 * s + t) + light_bounds S.job (7 + 2 * s + t + 3) + light_bounds S.job (7 + 2 * s + t - 1)) / 2 ^ 32
  push_cast
  --> ⊢ … ≤ (8 * ↑(light_gain S.job (7 + 2 * s + t)) * ↑(mass (7 + 2 * s + t)) + ↑(S.slips (7 + 2 * s + t)) + ↑(light_bounds S.job (7 + 2 * s + t + 3)) + ↑(light_bounds S.job (7 + 2 * s + t - 1))) / 2 ^ 32 ∧ … ≤ (8 * ↑(light_gain S.job (7 + 2 * s + t)) * ↑(mass (7 + 2 * s + t)) + ↑(S.slips (7 + 2 * s + t)) + ↑(light_bounds S.job (7 + 2 * s + t + 3)) + ↑(light_bounds S.job (7 + 2 * s + t - 1))) / 2 ^ 32
  constructor <;> linarith [H.read_le hσ (H.reads_pair hσ hs ht), (norm_sub_norm_le _ _).trans pair,
    (norm_sub_norm_le _ _).trans log, (norm_nonneg _).trans log]

/-- The change of the minor, apart from the exchange `X`. -/
theorem change_le (hs : s < 2) (X : ℂ) :
    ‖(𝐀).mutualPhase 𝐁 s * (((𝐀).entry + (𝐀).direct 𝐁 s) * ((𝐁).entry + (𝐁).direct 𝐀 s) + X) -
        (𝐀).entry * (𝐁).entry‖ ≤
      light_change S.job (S.size mass (1 + s) + S.size mass (13 + s))
          (S.size mass (3 + s) + S.size mass (11 + s)) (light_twist S.clearance s) / 2 ^ 61 +
        ‖X‖ := by
  have a := H.direct_le hσ two_pos hs
  --> a : ‖(S.dipoleAt sign 0).direct (S.dipoleAt sign (1 - 0)) s‖ ≤ (↑(S.size mass (1 + 2 * 0 + s)) + ↑(S.size mass (13 - 2 * 0 + s))) / 2 ^ 32
  have b := H.direct_le hσ one_lt_two hs
  --> b : ‖(S.dipoleAt sign 1).direct (S.dipoleAt sign (1 - 1)) s‖ ≤ (↑(S.size mass (1 + 2 * 1 + s)) + ↑(S.size mass (13 - 2 * 1 + s))) / 2 ^ 32
  rw [show ∀ κ g a h b : ℂ, κ * ((g + a) * (h + b) + X) - g * h =
      κ * (h * a + g * b + a * b + X) + g * h * (κ - 1) by intros; /-> ⊢ κ✝ * ((g✝ + a✝) * (h✝ + b✝) + X) - g✝ * h✝ = κ✝ * (h✝ * a✝ + g✝ * b✝ + a✝ * b✝ + X) + g✝ * h✝ * (κ✝ - 1) -/ ring]
  --> ⊢ ‖… * ((S.dipoleAt sign 1).entry * … + (S.dipoleAt sign 0).entry * … + (S.dipoleAt sign 0).direct (S.dipoleAt sign 1) s * (S.dipoleAt sign 1).direct (S.dipoleAt sign 0) s + X) + … * ((S.dipoleAt sign 0).mutualPhase (S.dipoleAt sign 1) s - 1)‖ ≤ …
  refine (norm_add_le_of_le
    (norm_mul_le_of_le (r₁ := 1) (by simp [ShellDipole.mutualPhase]) (norm_add_le_of_le
      (norm_add_le_of_le (norm_add_le_of_le (norm_mul_le_of_le (H.disc_own _ 1).le_most a)
          (norm_mul_le_of_le (H.disc_own _ 0).le_most b))
        (norm_mul_le_of_le a b)) le_rfl))
    (norm_mul_le_of_le (H.disc_owns _ _).le_most (H.twist_le hσ hs))).trans ?_
  grw [light_change, Nat.cast_succ, Nat.cast_add, add_assoc _ _ (1 : ℝ), ← div_le_succ]
  push_cast [light_own_size]; linarith

/-- **Each sign contributes at most half of the glance.** -/
theorem le_glance (energy : S.Has overlapEnergy sign (S.energy move_blur sign))
    (mild : ∑ o ∈ range 4, S.size mass (7 + o) < 0x100000000) :
    (S.energy shell_core sign / light_unit S.job * (𝐀).reduced 𝐁).re ≤
      glance S.job S.clearance (S.size mass) S.slips / 2 := by
  rw [glance, light_glance, Nat.cast_sub mild.le]
  generalize total : ∑ o ∈ range 4, S.size mass (7 + o) = k at mild
  --> k : ℕ;  total : ∑ o ∈ range 4, S.size mass (7 + o) = k;  mild : k < 4294967296  ⊢ (long)
  simp only [sum_range_succ, sum_range_zero, Nat.reduceAdd] at total
  --> total : 0 + S.size mass 7 + S.size mass 8 + S.size mass 9 + S.size mass 10 = k  ⊢ (long)
  have lt : (k / 2 ^ 32 : ℝ) < 1 := by rify at mild; /-> mild : ↑k < 4294967296 -/ linarith
  have room := sub_pos.2 lt
  --> room : 0 < 1 - ↑k / 2 ^ 32  ⊢ (long)
  have channel {s} (hs : s < 2) (X) : ‖(𝐀).channel 𝐁 s X‖ ≤ _ :=
    norm_bracket_le (H.shared_le hσ two_pos hs) (H.shared_le hσ one_lt_two (by omega))
      (by rw [← add_div]; gcongr; norm_cast; interval_cases s <;> simp <;> omega) lt
  have energy := H.energy_le hσ energy
  --> energy : ‖S.energy shell_core sign / ↑(light_unit S.job)‖ ≤ (↑(S.size mass 0) + ↑(light_tips_size S.job) * light_middle S.clearance) / 2 ^ 32
  --> ⊢ (long)
  rw [show ∀ v r : ℝ, v * r / ((0x100000000 : ℕ) - k) / 0x1000000000000000 / 2 =
      v / 2 ^ 32 * (r / 2 ^ 61 / (1 - k / 2 ^ 32)) by intros; norm_num; field_simp; /-> v✝ r✝ : ℝ  ⊢ v✝ * r✝ * 2305843009213693952 / (4294967296 - ↑k) = v✝ * r✝ * 1152921504606846976 * 2 / (4294967296 - ↑k) -/ ring]
  refine (Complex.re_le_norm _).trans (norm_mul_le_of_le energy ?_)
  grw [ShellDipole.reduced, norm_add_le, channel two_pos, channel one_lt_two, ← add_div,
    div_le_div_iff_of_pos_right room, H.change_le hσ two_pos, H.change_le hσ one_lt_two, norm_neg,
    H.exchange_le hσ, (H.disc_owns _ _).le_most, norm_zero]
  push_cast [sum_range_succ, sum_range_zero, light_own_size]
  grw [← div_le_succ, ← div_le_succ]
  push_cast [← total]; linarith

end OnRing

end Scene

end Jellium.Sharp.LeadingOrder

end

end Jellium.Upper.Sharp.LeadingOrder.Glance

section Jellium.Upper.Sharp.LeadingOrder.Triangle

/-!
# Two dipoles of the same length

If they trade their tilts, then their term stays the same. So half of their grid is enough.

This follows from an inversion that exchanges the two dipoles, and a reflection that restores their
azimuths. The main statement is `middleTerm_swap_tilts`.
-/

open Finset Real Jellium.Math Jellium.Kick Jellium.Dipoles

namespace Jellium.Sharp

/-- The sum of a symmetric matrix, from its lower triangle. -/
theorem sum_lower_triangle {w : ℕ → ℝ} {f : ℕ → ℕ → ℝ} (h : ∀ i j, f i j = f j i) (n : ℕ) :
    ∑ i ∈ range n, w i * ∑ j ∈ range n, w j * f i j =
      ∑ i ∈ range n, w i * ∑ j ∈ range (i + 1), (if j = i then 1 else 2 : ℕ) * w j * f i j := by
  induction n with
  --> ⊢ ∑ i ∈ range 0, w i * ∑ j ∈ range 0, w j * f i j = ∑ i ∈ range 0, …
  | zero => rfl
  | succ n ih =>
    --> ih : ∑ i ∈ range n, w i * ∑ j ∈ range n, w j * f i j = ∑ i ∈ range n, w i * ∑ j ∈ range (i + 1), ↑(if j = i then 1 else 2) * w j * f i j
    --> ⊢ ∑ i ∈ range (n + 1), w i * ∑ j ∈ range (n + 1), w j * f i j = ∑ i ∈ range (n + 1), …
    conv_rhs => rw [sum_range_succ, ← ih]
    --> ⊢ … = ∑ i ∈ range n, w i * ∑ j ∈ range n, w j * f i j + w n * ∑ j ∈ range (n + 1), ↑(if j = n then 1 else 2) * w j * f n j
    simp only [sum_range_succ, mul_add, ← add_assoc, mul_sum _ _ (w n), ← sum_add_distrib]
    --> ⊢ ∑ x ∈ range n, (w x * ∑ j ∈ range n, w j * f x j + w x * (w n * f x n) + w n * (w x * f n x)) + w n * (w n * f n n) = ∑ x ∈ range n, (w x * ∑ j ∈ range n, w j * f x j + w n * (↑(if x = n then 1 else 2) * w x * f n x)) + w n * (↑(if True then 1 else 2) * w n * f n n)
    refine congrArg₂ _ (sum_congr rfl fun j hj => ?_) (by simp)
    --> j : ℕ;  hj : j ∈ range n
    --> ⊢ w j * ∑ j_1 ∈ range n, w j_1 * f j j_1 + w j * (w n * f j n) + w n * (w j * f n j) = w j * ∑ j_1 ∈ range n, w j_1 * f j j_1 + w n * (↑(if j = n then 1 else 2) * w j * f n j)
    rw [ite_eq_right (mem_range.1 hj).ne, h j n]
    --> ⊢ … + w j * (w n * f n j) + w n * (w j * f n j) = … + w n * (↑2 * w j * f n j)
    ring

/-- A reflection exchanges two meridians. -/
theorem exists_swap_meridians (φ : ℝ) :
    ∃ U : Space ≃ₗᵢ[ℝ] Space, U Dir.up = Dir.up ∧
      ∀ t, U (direction t 0) = direction t φ ∧ U (direction t φ) = direction t 0 := by
  have unit (ψ) : ‖direction 0 ψ‖ = 1 := norm_direction (by simp) ..
  have split (t ψ) : direction t ψ = √(1 - t ^ 2) • direction 0 ψ + t • (Dir.up : Space) := by
    ext i; /-> i : Fin 3  ⊢ (direction t ψ).ofLp i = (√(1 - t ^ 2) • direction 0 ψ + t • ↑Dir.up).ofLp i -/ fin_cases i <;> simp [direction, Dir.up]
  let K := (ℝ ∙ (direction 0 0 - direction 0 φ))ᗮ
  have forth : K.reflection _ = _ := Submodule.reflection_sub ((unit 0).trans (unit φ).symm)
  --> forth : K.reflection (direction 0 0) = direction 0 φ
  have back := forth ▸ K.reflection_reflection (direction 0 0)
  --> back : K.reflection (direction 0 φ) = direction 0 0
  have up : K.reflection Dir.up = Dir.up := K.reflection_mem_subspace_eq_self <|
    Submodule.mem_orthogonal_singleton_iff_inner_right.2 (by simp [inner_space, direction, Dir.up])
  exact ⟨_, up, fun t => by simp only [split t, map_add, map_smul, forth, back, up, and_self]⟩

variable {E : Space → Space → Space → ℂ} {Γ : Dipole → Dipole → ℂ} (hE : IsPairKernel E)
  (energy : ∀ n m z, E n m z = E (-m) (-n) z) (h : IsSymmetric Γ) (d r : ℝ)
include hE energy h

/-- Equal dipoles may trade their axes. -/
theorem middleTerm_comm (n m : Space) : middleTerm E Γ d d r n m = middleTerm E Γ d d r m n := by
  -- Inversion in the point halfway between the middles exchanges them.
  have pair (n m z) : onShells Γ d d (n, m) z = onShells Γ d d (-m, -n) z := by
    rw [onShells, h.comm, ← h.motion (.constVSub ℝ z)]
    --> ⊢ Γ ((AffineIsometryEquiv.constVSub ℝ z) (centred (d • (n, m).2)).1, (AffineIsometryEquiv.constVSub ℝ z) (centred (d • (n, m).2)).2) ((AffineIsometryEquiv.constVSub ℝ z) ((z, z) + centred (d • (n, m).1)).1, (AffineIsometryEquiv.constVSub ℝ z) ((z, z) + centred (d • (n, m).1)).2) = onShells Γ d d (-m, -n) z
    simp [onShells, centred, sub_eq_add_neg]
  simp only [middleTerm, energy n, pair n, neg_neg, Complex.add_re, hE.neg, h.onShells_neg,
    ← map_mul, Complex.conj_re]

/-- **Equal dipoles may trade their tilts.** -/
theorem middleTerm_swap_tilts (s t φ : ℝ) :
    middleTerm E Γ d d r (direction s 0) (direction t φ) =
      middleTerm E Γ d d r (direction t 0) (direction s φ) := by
  obtain ⟨U, up, swap⟩ := exists_swap_meridians φ
  --> U : Space ≃ₗᵢ[ℝ] Space;  up : U ↑Dir.up = ↑Dir.up
  --> swap : ∀ (t : ℝ), U (direction t 0) = direction t φ ∧ U (direction t φ) = direction t 0
  rw [middleTerm_comm hE energy h]
  --> ⊢ middleTerm E Γ d d r (direction t φ) (direction s 0) = middleTerm E Γ d d r (direction t 0) (direction s φ)
  simp only [middleTerm, ← hE.map U (direction t φ), ← h.isotropic d d U (direction t φ), map_smul,
    map_neg, up, swap]

end Jellium.Sharp

end Jellium.Upper.Sharp.LeadingOrder.Triangle

section Jellium.Upper.Sharp.LeadingOrder.Ring

/-!
# From the nodes to a job

The synthesis supplies the twins for each node of either grid. We visit the azimuths of a ring in
pairs of mirror images, and then sum the rings with their weights, which aren't negative.

A block of a job has one distance, a ring `(i, j)` has two tilts, and `k` counts azimuths. The
definitions repeat the outer loops of `Jobs.py`. The main statement is `LightChecks.jobSum_le`,
which holds for any correct refiner.
-/

open Finset Numerics Real Jellium.Math Jellium.Sharp.Sea Jellium.Sharp.Synth

noncomputable section

namespace Jellium.Sharp.LeadingOrder

/-- All that the checker confirms for the nodes. -/
structure LightChecks : Prop where
  sea : SeaChecks
  wakes : Wake.WakeChecks
  synth : SynthChecks
  fans : Grid.HasFans
  charts : EndChecks
  lookups : LookupChecks
  jobs : ∀ job < grid_jobs, light_holds job = 1
  overlaps : 15 ≤ synth_overlaps
  reach : synth_reach ≤ 1024
  families : ∀ o < 14, synth_family (o + 1) < 2

variable (F : Refiner) (job block i j k : ℕ)

/-- The slips of a block's overlaps. -/
def blockSlip (o : ℕ) : ℕ := light_overlap_slip job o ((gridBlock job block).error o)

/-- The inputs for the node at azimuth `k`, or for its mirror image. -/
def gridNode (mirrored azimuth : ℕ) : Node :=
  letI either (x y : ℕ) := if grid_at_ends job = 0 then x else y
  letI rule := grid_rule job block
  letI offset := light_offset job block i j azimuth
  { job
    price := light_node_price (light_block_price job block) (rule 0) i (rule 1) j
      (grid_turns job block i j)
    tilt := either (light_tilt (rule 0) i) light_one
    lean := either (light_tilt (rule 1) j) (light_tilt (rule 0) i)
    turn := either (light_turn (grid_turns job block i j) azimuth) light_one
    x := either 0x400000000 (offset 0)
    y := either 0x400000000 (offset 1)
    z := either (light_coordinate (grid_radius (grid_distance job block))) (offset 2)
    twin := (gridBlock job block).twin i j k mirrored
    slips := blockSlip job block
    refiner := F }

/-- The mean of the bounds at the nodes of one ring, without their offset. -/
def ringMean : ℝ :=
  letI n := grid_turns job block i j
  ((∑ k ∈ range ((n + 1) / 2), ((gridNode F job block i j k 0 k).value +
      if 2 * k + 1 < n then (gridNode F job block i j k 1 (n - 1 - k)).value else 0) : ℕ) /
    0x10000000000000 - (4 * n : ℕ)) / n

/-- The size of an overlap on the ring. -/
def ringSize (o : ℕ) : ℕ :=
  light_ring_size job o ((gridBlock job block).ringMass i j o) (blockSlip job block o)

/-- The bound for one ring. It is the glance, if that applies and loses less than the time for the
nodes is worth, and otherwise the mean over the nodes. -/
def ringValue : ℝ :=
  letI N := gridNode F job block i j 0 0 0
  letI size := ringSize job block i j
  let clearance :=
    light_clearance job N.tilt N.lean (light_coordinate (grid_radius (grid_distance job block)))
  let mild : ℕ :=
    if grid_at_ends job = 0 ∧ 0 < grid_turns job block i j ∧
        ∑ o ∈ range 14, size (o + 1) + ∑ s ∈ range 2, light_twist clearance s < 0x80000000 then 1
    else 0
  let bound : ℝ := if mild = 0 then 0 else glance job clearance size (blockSlip job block)
  if mild ≠ 0 ∧ light_block_worth job block * grid_share (grid_rule job block 0) i *
        grid_share (grid_rule job block 1) j * bound <
      ↑(grid_turns job block i j * (light_node_time 0 +
        (∑ o ∈ range synth_overlaps, (gridBlock job block).orders o) * light_node_time 1)) then
    bound else ringMean F job block i j

/-- A node between the middles, with its exact position. -/
abbrev middleScene (mirrored azimuth : ℕ) : Scene :=
  ⟨gridNode F job block i j k mirrored azimuth, grid_radius (grid_distance job block) • Dir.up,
    grid_height (grid_rule job block 0) i, grid_height (grid_rule job block 1) j,
    midNode (π / grid_turns job block i j) azimuth⟩

/-- The bound for one job. -/
def jobValue : ℝ :=
  light_total job <| ∑ block ∈ range (grid_blocks job), grid_weight job block *
    ∑ i ∈ range (grid_tilts (grid_rule job block 0)), grid_share (grid_rule job block 0) i *
      ∑ j ∈ range (grid_visits job block i), (if j = i then 1 else grid_folds job block : ℕ) *
        grid_share (grid_rule job block 1) j * ringValue F job block i j

/-- The exact term at azimuth `k` of a ring. -/
def gridTerm : ℝ :=
  (if grid_at_ends job = 0 then middleTerm (jobSoft shell_core job) (remainder dataPhase)
      else endTerm dataMove (remainder dataPhase))
    (shell_length (grid_shell job 0)) (shell_length (grid_shell job 1))
    (grid_radius (grid_distance job block)) (direction (grid_height (grid_rule job block 0) i) 0)
    (direction (grid_height (grid_rule job block 1) j) (midNode (π / grid_turns job block i j) k))

theorem sum_mirrored (n : ℕ) (f : ℕ → ℝ) :
    ∑ k ∈ range n, f k =
      ∑ k ∈ range ((n + 1) / 2), (f k + if 2 * k + 1 < n then f (n - 1 - k) else 0) := by
  rw [sum_add_distrib, ← sum_filter, ← sum_range_add_sum_Ico f (show (n + 1) / 2 ≤ n by omega)]
  --> ⊢ ∑ k ∈ range ((n + 1) / 2), f k + ∑ k ∈ Ico ((n + 1) / 2) n, f k = ∑ x ∈ range ((n + 1) / 2), f x + ∑ a ∈ range ((n + 1) / 2) with 2 * a + 1 < n, f (n - 1 - a)
  refine congrArg _ (sum_nbij' (n - 1 - ·) (n - 1 - ·) ?_ ?_ ?_ ?_ fun k hk => congrArg f ?_) <;>
    grind

theorem cos_mirrored {m a k n : ℕ} (h : m = 0 ∧ a = k ∨ m = 1 ∧ a + k + 1 = n) :
    cos (midNode (π / n) a) = (-1) ^ m * cos (midNode (π / n) k) := by
  obtain ⟨rfl, rfl⟩ | ⟨rfl, rfl⟩ := h
  --> ⊢ cos (midNode (π / ↑n) a) = (-1) ^ 0 * cos (midNode (π / ↑n) a)
  · simp
  --> ⊢ cos (midNode (π / ↑(a + k + 1)) a) = (-1) ^ 1 * cos (midNode (π / ↑(a + k + 1)) k)
  · rw [pow_one, neg_one_mul, ← cos_pi_sub]; congr 1; push_cast [midNode]; /-> ⊢ π / (↑a + ↑k + 1) * (1 / 2 + ↑a) = π - π / (↑a + ↑k + 1) * (1 / 2 + ↑k) -/ field

namespace LightChecks

variable {F job block i j k} {m a : ℕ} (H : LightChecks)
  (hF : Refines F (grid_shell job 0) (grid_shell job 1))
include H

theorem pair (h : job < grid_jobs) : PairChecks job :=
  pairChecks H.sea H.wakes H.fans.charges H.lookups (H.jobs job h)

theorem overlap {o : ℕ} (h : 0 < o ∧ o < 15) : o < synth_overlaps ∧ synth_family o < 2 :=
  ⟨h.2.trans_le H.overlaps, Nat.sub_add_cancel h.1 ▸ H.families (o - 1) (by omega)⟩

include hF

section Node

variable (R : IsRing job block i j) (hk : 2 * k < grid_turns job block i j)
  (ha : m = 0 ∧ a = k ∨ m = 1 ∧ a + k + 1 = grid_turns job block i j)
include R hk ha

/-- The bound at a node of the grid about two close ends. There the first dipole points up. -/
theorem end_le (ends : grid_at_ends job ≠ 0) :
    gridTerm job block i j a ≤
      jobScale job * ((gridNode F job block i j k m a).value / 2 ^ 52 - 4) := by
  have up : direction 1 0 = Dir.up := by ext i; /-> R : IsRing job block i✝ j;  hk : 2 * k < grid_turns job block i✝ j;  ha : m = 0 ∧ a = k ∨ m = 1 ∧ a + k + 1 = grid_turns job block i✝ j;  i : Fin 3  ⊢ (direction 1 0).ofLp i = (↑Dir.up).ofLp i -/ fin_cases i <;> simp [direction, Dir.up]
  have outer := H.synth.outer_mem R
  --> outer : grid_height (grid_rule job block 0) i ∈ Set.Icc (-1) 1
  let r := grid_radius (grid_distance job block) •
      direction (grid_height (grid_rule job block 1) j) (midNode (π / grid_turns job block i j) a) -
    (shell_length (grid_shell job 0) / 2) • Dir.up +
    (shell_length (grid_shell job 1) / 2) • direction (grid_height (grid_rule job block 0) i) 0
  -- The first middle is within the range of our coordinates.
  have size : ‖r‖ ≤ 1024 := by
    grw [← H.reach, ← (H.synth.blocks job R.job_lt block R.block_lt).2.2.1, norm_add_le,
      norm_sub_le]
    --> ⊢ ‖grid_radius (grid_distance job block) • direction (grid_height (grid_rule job block 1) j) (midNode (π / ↑(grid_turns job block i j)) a)‖ + ‖(shell_length (grid_shell job 0) / 2) • ↑Dir.up‖ + ‖(shell_length (grid_shell job 1) / 2) • direction (grid_height (grid_rule job block 0) i) 0‖ ≤ synth_farthest job block
    simp [synth_farthest, ends, norm_smul, norm_direction outer,
      norm_direction (H.synth.inner_mem R), H.synth.abs_radius R, sum_range_succ, abs_div,
      add_assoc, Dir.up]
  have offset (axis : Fin 3) : IsCoordinate (light_offset job block i j a axis) (r axis) 1 := by
    convert isCoordinate_round ((PiLp.norm_apply_le r axis).trans size)
    --> ⊢ light_offset job block i j a ↑axis = light_coordinate (r.ofLp axis)
    fin_cases axis <;> simp [light_offset, r, direction, Dir.up, midNode]
  rw [gridTerm, ite_eq_right ends]
  --> ⊢ endTerm dataMove (remainder dataPhase) (shell_length (grid_shell job 0)) (shell_length (grid_shell job 1)) (grid_radius (grid_distance job block)) (direction (grid_height (grid_rule job block 0) i) 0) (direction (grid_height (grid_rule job block 1) j) (midNode (π / ↑(grid_turns job block i j)) a)) ≤ …
  refine Scene.Holds.endTerm_le (S := ⟨gridNode F job block i j k m a, r, 1, _, 0⟩)
    ⟨H.pair R.job_lt, ?_, hF, fun {o sign g h} ho hσ hg hh => ?_⟩ ends up rfl
  · simp only [gridNode, ends, ite_false]
    --> ⊢ IsPlace light_one (light_tilt (grid_rule job block 0) i) light_one (light_offset job block i j a 0) (light_offset job block i j a 1) (light_offset job block i j a 2) 1 … 0 r
    refine ⟨⟨by simp, abs_le.2 outer⟩, ?_, disc_tilt R.outer (abs_le.2 outer), ?_, offset 0,
        offset 1, offset 2⟩ <;>
      exact (Disc.one.mono (by simp)).congr (by simp [Complex.ext_iff])
  --> o sign : ℕ;  g h : Dipoles.RigidMotion;  ho : 0 < o ∧ o < 15;  hσ : sign < 2
  --> hg : Places g { toNode := gridNode F job block i j k m a, r := r, c := 1, c' := grid_height (grid_rule job block 0) i, φ := 0 }.r (direction { toNode := gridNode F job block i j k m a, r := r, c := 1, c' := grid_height (grid_rule job block 0) i, φ := 0 }.c 0)
  --> hh : Places h 0 ({ toNode := gridNode F job block i j k m a, r := r, c := 1, c' := grid_height (grid_rule job block 0) i, φ := 0 }.axis sign)
  --> ⊢ { toNode := gridNode F job block i j k m a, r := r, c := 1, c' := grid_height (grid_rule job block 0) i, φ := 0 }.Has o sign (taskOverlap (synth_task { toNode := gridNode F job block i j k m a, r := r, c := 1, c' := grid_height (grid_rule job block 0) i, φ := 0 }.job o) g h)
  · exact ⟨_, rfl, H.synth.ball R hk hσ (by omega) (cos_mirrored ha) ends (H.overlap ho).1
      (H.overlap ho).2 (show Places g r Dir.up from up ▸ hg) hh⟩

/-- The inputs of a node between the middles are right. -/
theorem middle_holds (middles : grid_at_ends job = 0) :
    letI S := middleScene F job block i j k m a
    S.Holds ∧ ∀ sign < 2, S.Has overlapEnergy sign (S.energy move_blur sign) := by
  have outer := abs_le.2 (H.synth.outer_mem R)
  --> outer : |grid_height (grid_rule job block 0) i| ≤ 1
  have inner := abs_le.2 (H.synth.inner_mem R)
  --> inner : |grid_height (grid_rule job block 1) j| ≤ 1
  refine ⟨⟨H.pair R.job_lt, ?_, hF, fun ho hσ hg hh => ⟨_, rfl, ?_⟩⟩, fun sign hσ => ⟨_, rfl, ?_⟩⟩
  --> ⊢ IsPlace (middleScene F job block i j k m a).tilt (middleScene F job block i j k m a).lean (middleScene F job block i j k m a).turn (middleScene F job block i j k m a).x (middleScene F job block i j k m a).y (middleScene F job block i j k m a).z (middleScene F job block i j k m a).c (middleScene F job block i j k m a).c' (middleScene F job block i j k m a).φ (middleScene F job block i j k m a).r
  · simp only [gridNode, middles, ite_true]
    --> ⊢ IsPlace (light_tilt (grid_rule job block 0) i) (light_tilt (grid_rule job block 1) j) (light_turn (grid_turns job block i j) a) 17179869184 17179869184 (light_coordinate (grid_radius (grid_distance job block))) (grid_height (grid_rule job block 0) i) (grid_height (grid_rule job block 1) j) (midNode (π / ↑(grid_turns job block i j)) a) (grid_radius (grid_distance job block) • ↑Dir.up)
    refine ⟨⟨outer, inner⟩, disc_tilt R.outer outer, disc_tilt R.inner inner,
      disc_turn (by omega), ?_⟩
    --> ⊢ IsCoordinate 17179869184 (….ofLp 0) 1 ∧ IsCoordinate 17179869184 ((grid_radius (grid_distance job block) • ↑Dir.up).ofLp 1) 1 ∧ IsCoordinate (light_coordinate (grid_radius (grid_distance job block))) ((grid_radius (grid_distance job block) • ↑Dir.up).ofLp 2) 1
    have zero : IsCoordinate 0x400000000 0 1 := by norm_num [IsLength]
    simpa [Dir.up, zero] using isCoordinate_round ((H.synth.radius_le R middles).trans H.reach)
  --> g✝ h✝ : Dipoles.RigidMotion;  ho : 0 < o✝ ∧ o✝ < 15;  hσ : sign✝ < 2
  --> hg : Places g✝ (middleScene F job block i j k m a).r (direction (middleScene F job block i j k m a).c 0)
  --> hh : Places h✝ 0 ((middleScene F job block i j k m a).axis sign✝)
  --> ⊢ Stands (synth_task (middleScene F job block i j k m a).job o✝) ((middleScene F job block i j k m a).twin o✝ sign✝) (taskOverlap (synth_task (middleScene F job block i j k m a).job o✝) g✝ h✝) ((gridBlock job block).error o✝) ∧ ‖taskOverlap (synth_task (middleScene F job block i j k m a).job o✝) g✝ h✝‖ ≤ 4 * synth_range (synth_task (middleScene F job block i j k m a).job o✝)
  · exact H.synth.middle R hk hσ (by omega) (cos_mirrored ha) middles (H.overlap ho).1
      (H.overlap ho).2 hg hh
  --> sign : ℕ;  hσ : sign < 2
  --> ⊢ Stands (synth_task (middleScene F job block i j k m a).job 0) ((middleScene F job block i j k m a).twin 0 sign) … ((gridBlock job block).error 0) ∧ ‖(middleScene F job block i j k m a).energy move_blur sign‖ ≤ 4 * synth_range (synth_task (middleScene F job block i j k m a).job 0)
  · exact H.synth.energy R hk hσ (by omega) (cos_mirrored ha) middles H.fans

/-- The bound at a node of the grid about the middles. -/
theorem middle_le (middles : grid_at_ends job = 0) :
    gridTerm job block i j a ≤
      jobScale job * ((gridNode F job block i j k m a).value / 2 ^ 52 - 4) := by
  obtain ⟨holds, energy⟩ := H.middle_holds hF R hk ha middles
  --> holds : (middleScene F job block i j k m a).Holds
  --> energy : ∀ sign < 2, (middleScene F job block i j k m a).Has 0 sign ((middleScene F job block i j k m a).energy move_blur sign)
  rw [gridTerm, ite_eq_left middles]
  --> ⊢ middleTerm (jobSoft shell_core job) (remainder dataPhase) (shell_length (grid_shell job 0)) (shell_length (grid_shell job 1)) (grid_radius (grid_distance job block)) (direction (grid_height (grid_rule job block 0) i) 0) (direction (grid_height (grid_rule job block 1) j) (midNode (π / ↑(grid_turns job block i j)) a)) ≤ …
  exact holds.middleTerm_le middles rfl energy

/-- The glance at a ring bounds each of its nodes. -/
theorem le_glance (middles : grid_at_ends job = 0)
    (mild : ∑ o ∈ range 4, ringSize job block i j (7 + o) < 0x100000000) :
    gridTerm job block i j a ≤
      jobScale job * glance job (middleScene F job block i j k m a).clearance
        (ringSize job block i j) (blockSlip job block) := by
  obtain ⟨holds, energy⟩ := H.middle_holds hF R hk ha middles
  --> holds : (middleScene F job block i j k m a).Holds
  --> energy : ∀ sign < 2, (middleScene F job block i j k m a).Has 0 sign ((middleScene F job block i j k m a).energy move_blur sign)
  rw [gridTerm, ite_eq_left middles, ← add_halves (glance _ _ _ _)]
  refine holds.middleTerm_le_add rfl fun sign hσ =>
    Scene.OnRing.le_glance (mass := (gridBlock job block).ringMass i j)
      ⟨holds, H.charts, H.fans.toCaseChecks, fun o ho => ?_⟩ hσ (energy sign hσ) mild
  --> sign : ℕ;  hσ : sign < 2;  o : ℕ;  ho : o < 15
  --> ⊢ MassLe o (fun sign => 2 ^ 29 * centre ((middleScene F job block i j k m a).twin o sign)) ↑((gridBlock job block).ringMass i j o)
  obtain ⟨lt, mass⟩ := (H.synth.computes R (ho.trans_le H.overlaps)).massLe (t := m) R.outer R.inner
    hk (H.synth.outer_mem R) (H.synth.inner_mem R) (by omega)
  --> lt : ∀ s < 2, (gridBlock job block).twin i j k m o s < 2 ^ 64
  --> mass : MassLe o (fun s => 2 ^ 31 * twinValue ((gridBlock job block).twin i j k m o s)) ↑((gridBlock job block).ringMass i j o)
  refine mass.congr fun s hs => ?_
  --> s : ℕ;  hs : s < 2
  --> ⊢ 2 ^ 29 * centre (… o s) = 2 ^ 31 * twinValue ((gridBlock job block).twin i j k m o s)
  rw [twinValue_eq (lt s hs)]
  --> ⊢ … = 2 ^ 31 * (centre … / 4)
  simp only [gridNode]; /-> ⊢ 2 ^ 29 * … = 2 ^ 31 * (centre ((gridBlock job block).twin i j k m o s) / 4) -/ ring

end Node

/-- The mean over one ring. -/
theorem le_ringMean (R : IsRing job block i j) :
    (∑ k ∈ range (grid_turns job block i j), gridTerm job block i j k) / grid_turns job block i j ≤
      jobScale job * ringMean F job block i j := by
  have node {k} (m a hk ha) :=
    (em _).elim (H.middle_le (k := k) (m := m) (a := a) hF R hk ha) (H.end_le hF R hk ha)
  --> node : ∀ {k : ℕ} (m a : ℕ), 2 * k < grid_turns job block i j → m = 0 ∧ a = k ∨ m = 1 ∧ a + k + 1 = grid_turns job block i j → gridTerm job block i j a ≤ jobScale job * (↑(gridNode F job block i j k m a).value / 2 ^ 52 - 4)
  rw [ringMean, ← mul_div_assoc]
  --> ⊢ … ≤ jobScale job * (↑(∑ k ∈ range ((grid_turns job block i j + 1) / 2), ((gridNode F job block i j k 0 k).value + if 2 * k + 1 < grid_turns job block i j then (gridNode F job block i j k 1 (grid_turns job block i j - 1 - k)).value else 0)) / 4503599627370496 - ↑(4 * grid_turns job block i j)) / ↑(grid_turns job block i j)
  generalize grid_turns job block i j = n at node
  --> n : ℕ;  node : ∀ {k : ℕ} (m a : ℕ), 2 * k < n → m = 0 ∧ a = k ∨ m = 1 ∧ a + k + 1 = n → …
  --> ⊢ (∑ k ∈ range n, gridTerm job block i j k) / ↑n ≤ jobScale job * (↑(∑ k ∈ range ((n + 1) / 2), (… + if 2 * k + 1 < n then (gridNode F job block i j k 1 (n - 1 - k)).value else 0)) / 4503599627370496 - ↑(4 * n)) / ↑n
  gcongr
  --> ⊢ ∑ k ∈ range n, gridTerm job block i j k ≤ …
  rw [show ((4 * n : ℕ) : ℝ) = ∑ _ ∈ range n, 4 by simp [mul_comm], sum_mirrored n, sum_mirrored n,
    Nat.cast_sum, sum_div, ← sum_sub_distrib, mul_sum]
  --> ⊢ ∑ k ∈ range ((n + 1) / 2), (gridTerm job block i j k + if 2 * k + 1 < n then gridTerm job block i j (n - 1 - k) else 0) ≤ ∑ i_1 ∈ range ((n + 1) / 2), jobScale job * (↑((gridNode F job block i j i_1 0 i_1).value + if 2 * i_1 + 1 < n then (gridNode F job block i j i_1 1 (n - 1 - i_1)).value else 0) / 4503599627370496 - (4 + if 2 * i_1 + 1 < n then 4 else 0))
  refine sum_le_sum fun k hk => ?_
  --> k : ℕ;  hk : k ∈ range ((n + 1) / 2)
  --> ⊢ … ≤ jobScale job * (↑((gridNode F job block i j k 0 k).value + if 2 * k + 1 < n then (gridNode F job block i j k 1 (n - 1 - k)).value else 0) / 4503599627370496 - (4 + if 2 * k + 1 < n then 4 else 0))
  rw [mem_range] at hk
  --> hk : k < (n + 1) / 2
  have := @node k 0 k (by omega) (by omega)
  --> this : gridTerm job block i j k ≤ jobScale job * (↑(gridNode F job block i j k 0 k).value / 2 ^ 52 - 4)
  have := @node k 1 (n - 1 - k) (by omega) (by omega)
  --> this : gridTerm job block i j (n - 1 - k) ≤ jobScale job * (↑(gridNode F job block i j k 1 (n - 1 - k)).value / 2 ^ 52 - 4)
  split_ifs <;> push_cast <;> linarith

/-- `ringValue` bounds the mean over a ring, whether it takes the glance or not. -/
theorem ring_le (R : IsRing job block i j) :
    (∑ k ∈ range (grid_turns job block i j), gridTerm job block i j k) / grid_turns job block i j ≤
      jobScale job * ringValue F job block i j := by
  unfold ringValue
  extract_lets clearance mild bound
  --> clearance mild : ℕ;  bound : ℝ
  --> ⊢ … ≤ jobScale job * if mild ≠ 0 ∧ light_block_worth job block * grid_share (grid_rule job block 0) i * grid_share (grid_rule job block 1) j * bound < ↑(grid_turns job block i j * (light_node_time 0 + (∑ o ∈ range synth_overlaps, (gridBlock job block).orders o) * light_node_time 1)) then bound else ringMean F job block i j
  split_ifs with h
  swap; /-> h : ¬(mild ≠ 0 ∧ light_block_worth job block * grid_share (grid_rule job block 0) i * grid_share (grid_rule job block 1) j * bound < ↑(grid_turns job block i j * (light_node_time 0 + (∑ o ∈ range synth_overlaps, (gridBlock job block).orders o) * light_node_time 1)))  ⊢ … ≤ jobScale job * ringMean F job block i j -/ exact H.le_ringMean hF R
  --> h : mild ≠ 0 ∧ light_block_worth job block * grid_share (grid_rule job block 0) i * grid_share (grid_rule job block 1) j * bound < ↑(grid_turns job block i j * (light_node_time 0 + (∑ o ∈ range synth_overlaps, (gridBlock job block).orders o) * light_node_time 1))
  --> ⊢ … ≤ jobScale job * bound
  obtain ⟨⟨middles, pos, small⟩, -⟩ := ite_ne_right_iff.1 h.1
  --> middles : grid_at_ends job = 0;  pos : 0 < grid_turns job block i j
  --> small : ∑ o ∈ range 14, ringSize job block i j (o + 1) + ∑ s ∈ range 2, light_twist clearance s < 2147483648
  rw [div_le_iff₀' (Nat.cast_pos.2 pos), show bound = _ from ite_eq_right h.1]
  --> ⊢ ∑ k ∈ range (grid_turns job block i j), gridTerm job block i j k ≤ ↑(grid_turns job block i j) * (jobScale job * glance job clearance (ringSize job block i j) (blockSlip job block))
  refine (sum_le_card_nsmul _ _ _ fun a ha => ?_).trans_eq (by rw [card_range, nsmul_eq_mul])
  --> a : ℕ;  ha : a ∈ range (grid_turns job block i j)
  --> ⊢ gridTerm job block i j a ≤ jobScale job * glance job clearance (ringSize job block i j) (blockSlip job block)
  rw [mem_range] at ha
  --> ha : a < grid_turns job block i j
  simpa only [clearance, Scene.clearance, gridNode, middles, ite_true] using
    H.le_glance hF R (a := a) (k := min a (grid_turns job block i j - 1 - a))
      (m := if 2 * a < grid_turns job block i j then 0 else 1) (by omega) (by split_ifs <;> omega)
      middles (by simp only [sum_range_succ, sum_range_zero, Nat.reduceAdd] at small ⊢; /-> ⊢ 0 + ringSize job block i j 7 + ringSize job block i j 8 + ringSize job block i j 9 + ringSize job block i j 10 < 4294967296 -/ omega)

/-- **The bound for one job.** -/
theorem jobSum_le (h : job < grid_jobs) : jobSum (remainder dataPhase) job ≤ jobValue F job := by
  have weighted {n} {w f g : ℕ → ℝ} (h : ∀ i < n, 0 ≤ w i ∧ f i ≤ jobScale job * g i) :
      ∑ i ∈ range n, w i * f i ≤ jobScale job * ∑ i ∈ range n, w i * g i := by
    simp only [mul_sum, mul_left_comm (jobScale job)]
    --> ⊢ ∑ i ∈ range n, w i * f i ≤ ∑ x ∈ range n, w x * (jobScale job * g x)
    exact sum_le_sum fun i hi => (h i (mem_range.1 hi)).symm.elim mul_le_mul_of_nonneg_left
  refine (weighted fun block hb => ?_).trans ((H.pair h).scale_spec.2 _)
  --> block : ℕ;  hb : block < grid_blocks job  ⊢ (long)
  obtain ⟨-, rules, -, weight, -⟩ := H.synth.blocks job h block hb
  --> rules : ∀ side < 2, grid_rule job block side < grid_rules;  weight : 0 ≤ grid_weight job block
  --> ⊢ (long)
  have share (side hs i hi) := (H.synth.tilts _ (rules side hs) i hi).2
  --> share : ∀ side < 2, ∀ i < grid_tilts (grid_rule job block side), 0 ≤ grid_share (grid_rule job block side) i
  --> ⊢ (long)
  have ring {i j} (hi hj) := H.ring_le (i := i) (j := j) hF ⟨h, hb, hi, hj⟩
  --> ring : ∀ {i j : ℕ}, i < grid_tilts (grid_rule job block 0) → j < grid_tilts (grid_rule job block 1) → (∑ k ∈ range (grid_turns job block i j), gridTerm job block i j k) / ↑(grid_turns job block i j) ≤ jobScale job * ringValue F job block i j
  --> ⊢ (long)
  refine ⟨weight, ?_⟩
  by_cases single : grid_folds job block = 1
  --> single : grid_folds job block = 1  ⊢ (long)
  · simp only [grid_visits, single, ite_true, ite_self, Nat.cast_one, one_mul]
    exact weighted fun i hi =>
      ⟨share 0 two_pos i hi, weighted fun j hj => ⟨share 1 one_lt_two j hj, ring hi hj⟩⟩
  -- For two equal dipoles, we sum only one triangle of the rings.
  --> single : ¬grid_folds job block = 1  ⊢ (long)
  obtain ⟨equal, -⟩ := ite_ne_right_iff.1 single
  --> equal : grid_at_ends job = 0 ∧ grid_shell job 0 = grid_shell job 1 ∧ grid_fan job block 0 = grid_fan job block 1
  --> ⊢ (long)
  have rule : grid_rule job block 1 = grid_rule job block 0 := by simp only [grid_rule, equal]
  simp only [grid_visits, show grid_folds job block = 2 from ite_eq_left equal, Globe.sum,
    gridGlobe, gridTilts, gridTerm, rule, Nat.reduceEqDiff, ite_false] at ring ⊢
  rw [sum_lower_triangle fun i j => ?_]
  · exact weighted fun i hi => ⟨share 0 two_pos i hi,
      weighted fun j hj => ⟨by positivity [share 0 two_pos j (by omega)], ring hi (by omega)⟩⟩
  --> i j : ℕ  ⊢ (long)
  simp only [grid_turns, jobSoft, equal, ite_true, min_comm]
  congr! 2
  --> a✝ : x✝ ∈ range (min (grid_fan_turns (grid_fan job block 1) i) (grid_fan_turns (grid_fan job block 1) j))
  --> ⊢ (long)
  exact middleTerm_swap_tilts (H.fans.brake.isPairKernel _ _ (by linarith [H.lookups.core]))
    (H.fans.brake.shellSoft_swap _ _) (isSymmetric_remainder isPhase_dataPhase) ..

end LightChecks

end Jellium.Sharp.LeadingOrder

end

end Jellium.Upper.Sharp.LeadingOrder.Ring

/-!
----------------------------------------------------------------------------------------------------
# Chapter 17. The modes of one dipole

A dipole lifts the holes near it into a few hundred particle states, which `HasModes` describes.

* `Modes.Order`: The symmetry about a dipole's axis
* `Modes.Level`: The holes below a level
* `Modes.Ball`: Products of tables in a ball
* `Modes.Interface`: What the nodes need to know about the modes of one dipole
* `Modes.Value`: The values of tables as words
* `Modes.Job`: What a job confirms
* `Modes.Mode`: The first two tables of a mode
* `Modes.Family`: The amplitude of a family, and the holes of its modes
* `Modes.Veil`: Errors that matter only in a ball
* `Modes.Echo`: Products with the holes of a dipole
* `Modes.Spot`: One radial hole, at any place
* `Modes.Guest`: The hole of another dipole
* `Modes.Cell`: From the corners of a cell to any place
* `Modes.Role`: The six functions of a mode
* `Modes.Place`: The exact modes, and the words that the nodes read
* `Modes.Remainder`: What the modes of one order leave
* `Modes.Matrix`: The matrices of one order
* `Modes.Rounded`: The matrices as words
* `Modes.Norm`: The strengths of the modes
* `Modes.Corner`: What the modes leave of the radial hole at a corner
* `Modes.Main`: The modes of all families
-/

section Jellium.Upper.Sharp.Modes.Order

/-!
# The symmetry about a dipole's axis

Rotations about the axis sort all functions by their orders, and a reflection changes the sign of an
order. Everything that we do to a mode commutes with both. So the checker only needs the orders
`m ≥ 0`, and the errors of different orders are orthogonal.

The *order* is the angular momentum about the axis. The main statements are `inner_orders`,
`apply_mem`, `norm_sum_placed` and `norm_sum_orders`.
-/

open Real Finset Numerics Jellium.Math Jellium.Kick Jellium.Dipoles Jellium.Sharp.Sea
open scoped Shortcuts ComplexConjugate ComplexInnerProductSpace

noncomputable section

namespace Jellium.Sharp.Modes

/-- The function `v ∘ U`. -/
def compose (U : Space ≃ₗᵢ[ℝ] Space) : Op := transport U.symm.toAffineIsometryEquiv

/-- `U` changes no heights. -/
def KeepsHeights (U : Space ≃ₗᵢ[ℝ] Space) : Prop := ∀ x, U x 2 = x 2

/-- The reflection in the plane of the meridian. -/
def reflect : Op := compose ((polarRotation π 0).trans (.neg ℝ))

/-- The functions of order `m`. -/
def ofOrder (m : ℤ) : Submodule ℂ Orbital :=
  ⨅ φ, Module.End.eigenspace (compose (polarRotation 0 φ)).toLinearMap (cis (m * φ))

/-- `v` is symmetric about the axis. -/
def IsAxisymmetric (v : Orbital) : Prop := ∀ U, KeepsHeights U → compose U v = v

/-- The operators that are symmetric about the axis. -/
def axialOps : StarSubalgebra ℂ Op where
  carrier := {A | ∀ U, KeepsHeights U → ∀ v, A (compose U v) = compose U (A v)}
  mul_mem' hA hB U h := IsTransported.mul (hA U h) (hB U h)
  add_mem' hA hB U h v := by simp [hA U h, hB U h]
  algebraMap_mem' c := by simp [Algebra.algebraMap_eq_smul_one]
  star_mem' hA U h := IsTransported.adjoint (hA U h)

/-- Mode `j` has the place `2 j`. Its mirror image has the next, unless its order is 0. -/
def placed (order : ℕ → ℕ) (V : ℕ → Orbital) (i : ℕ) : Orbital :=
  if i % 2 = 0 then V (i / 2) else if order (i / 2) = 0 then 0 else reflect (V (i / 2))

variable {U : Space ≃ₗᵢ[ℝ] Space} {v w : Orbital} {A : Op} {m m' : ℤ} {a b c l j t e : ℕ}

theorem _root_.Jellium.Sharp.Sea.HasValues.compose {f : Space → ℂ} (h : HasValues v f)
    (U : Space ≃ₗᵢ[ℝ] Space) : HasValues (compose U v) fun z => f (U z) := h.transport _

theorem keepsHeights_polarRotation (φ : ℝ) : KeepsHeights (polarRotation 0 φ) := by
  simp [KeepsHeights, polarRotation_apply, polarRotationFun]

theorem mem_ofOrder : v ∈ ofOrder m ↔ ∀ φ, compose (polarRotation 0 φ) v = cis (m * φ) • v := by
  simp [ofOrder]

/-- Functions of different orders are orthogonal, since some rotation changes the sign of their
inner product. -/
theorem inner_orders (hv : v ∈ ofOrder m) (hw : w ∈ ofOrder m') (ne : m ≠ m') : ⟪v, w⟫ = 0 := by
  have gap : (m' - m : ℝ) ≠ 0 := sub_ne_zero.2 (mod_cast ne.symm)
  have := inner_transport v w (polarRotation 0 (π / (m' - m))).symm.toAffineIsometryEquiv
  --> this : ⟪(transport (polarRotation 0 (π / (↑m' - ↑m))).symm.toAffineIsometryEquiv) v, (transport (polarRotation 0 (π / (↑m' - ↑m))).symm.toAffineIsometryEquiv) w⟫ = ⟪v, w⟫
  rwa [← compose, mem_ofOrder.1 hv, mem_ofOrder.1 hw, inner_smul_left, inner_smul_right,
    ← mul_assoc, conj_cis, ← cis_add, neg_add_eq_sub, ← sub_mul, mul_div_cancel₀ _ gap, cis,
    Complex.exp_pi_mul_I, neg_one_mul, neg_eq_self] at this

theorem reflect_mem (h : v ∈ ofOrder m) : reflect v ∈ ofOrder (-m) := mem_ofOrder.2 fun φ => by
  --> ⊢ (compose (polarRotation 0 φ)) (reflect v) = cis (↑(-m) * φ) • reflect v
  obtain ⟨f, hf⟩ := exists_hasValues v
  --> f : Space → ℂ;  hf : HasValues v f
  rw [Int.cast_neg, neg_mul_comm, ← map_smul, ← mem_ofOrder.1 h]
  --> ⊢ (compose (polarRotation 0 φ)) (reflect v) = reflect ((compose (polarRotation 0 (-φ))) v)
  refine ((hf.compose _).compose _).unique ((hf.compose _).compose _) fun z => congrArg f ?_
  --> z : Space
  --> ⊢ ((polarRotation π 0).trans (LinearIsometryEquiv.neg ℝ)) ((polarRotation 0 φ) z) = (polarRotation 0 (-φ)) (((polarRotation π 0).trans (LinearIsometryEquiv.neg ℝ)) z)
  ext i
  --> i : Fin 3  ⊢ (… ((polarRotation 0 φ) z)).ofLp i = ((polarRotation 0 (-φ)) …).ofLp i
  fin_cases i <;> simp [polarRotation_apply, polarRotationFun, add_comm]

@[simp] theorem norm_reflect : ‖reflect v‖ = ‖v‖ := norm_transport ..

@[simp] theorem inner_reflect : ⟪reflect v, reflect w⟫ = ⟪v, w⟫ := inner_transport ..

/-! ### The basis -/

theorem compose_basis {z : ℂ} (hm : m.natAbs ≤ l) (hm' : m'.natAbs ≤ l)
    (h : ∀ ω : Dir, sphY l m (U ω) = z * sphY l m' ω) :
    compose U (basis c l j m) = z • basis c l j m' :=
  ((hasHat_basis hm).is.compose U).unique ((hasHat_basis hm').is.smul z) <|
    forall_polar fun r _ ω => by
      --> ⊢ hat (panelHat c l m (sea_profile c l j)) (U (r • ↑ω)) = z * hat (panelHat c l m' (sea_profile c l j)) (r • ↑ω)
      rw [map_smul, hat_panelHat hm continuous_profile r ⟨U ω, by simp⟩,
        hat_panelHat hm' continuous_profile, h, mul_left_comm]

theorem basis_mem (hm : m.natAbs ≤ l) : basis c l j m ∈ ofOrder m :=
  mem_ofOrder.2 fun φ => compose_basis hm hm fun ω => by
    --> ⊢ sphY l m ((polarRotation 0 φ) ↑ω) = cis (↑m * φ) * sphY l m ↑ω
    obtain ⟨mem, ψ, e⟩ := exists_direction ω
    --> mem : (↑ω).ofLp 2 ∈ Set.Icc (-1) 1;  ψ : ℝ;  e : direction ((↑ω).ofLp 2) ψ = ↑ω
    have (x : ℝ) : polarRotation 0 φ (direction x ψ) = direction x (φ + ψ) := by
      simp [polarRotation_apply, polarRotationFun, direction, cos_add, sin_add]; /-> ⊢ cos φ * (√(1 - x ^ 2) * cos ψ) - sin φ * (√(1 - x ^ 2) * sin ψ) = √(1 - x ^ 2) * (cos φ * cos ψ - sin φ * sin ψ) ∧ sin φ * (√(1 - x ^ 2) * cos ψ) + cos φ * (√(1 - x ^ 2) * sin ψ) = √(1 - x ^ 2) * (sin φ * cos ψ + cos φ * sin ψ) -/ grind
    rw [← e, this, sphY_direction mem, sphY_direction mem, mul_add, cis_add, mul_left_comm]

theorem reflect_basis (hm : m.natAbs ≤ l) : reflect (basis c l j m) = basis c l j (-m) :=
  (compose_basis hm (by simpa) fun ω => by
    --> ⊢ sphY l m (((polarRotation π 0).trans (LinearIsometryEquiv.neg ℝ)) ↑ω) = 1 * sphY l (-m) ↑ω
    obtain ⟨mem, ψ, e⟩ := exists_direction ω
    --> mem : (↑ω).ofLp 2 ∈ Set.Icc (-1) 1;  ψ : ℝ;  e : direction ((↑ω).ofLp 2) ψ = ↑ω
    have (x : ℝ) : -polarRotation π 0 (direction x ψ) = direction x (-ψ) := by
      ext i; /-> i : Fin 3  ⊢ (-(polarRotation π 0) (direction x ψ)).ofLp i = (direction x (-ψ)).ofLp i -/ fin_cases i <;> simp [polarRotation_apply, polarRotationFun, direction]
    rw [← e]; simp [this, sphY_direction mem]).trans (one_smul ℂ _)

theorem tableVec_mem (t : ℕ) : tableVec t ∈ ofOrder (sea_order t) := sum_mem fun _ _ =>
  sum_mem fun _ _ => sum_mem fun _ hj => Submodule.smul_mem _ _ (basis_mem (order_le hj))

/-! ### Symmetric functions and operators -/

theorem isAxisymmetric_tableVec (h : sea_order t = 0) : IsAxisymmetric (tableVec t) :=
  fun U hU => by
    --> ⊢ (compose U) (tableVec t) = tableVec t
    have (c l j : ℕ) := compose_basis (U := U) (c := c) (l := l) (j := j) (m := 0) (m' := 0)
      (z := 1) l.zero_le l.zero_le fun ω => by rw [sphY_zero ⟨U ω, by simp⟩, sphY_zero, hU, one_mul]
    --> this : ∀ (c l j : ℕ), (compose U) (basis c l j 0) = 1 • basis c l j 0
    simp only [tableVec, sheet, map_sum, map_smul, h, Nat.cast_zero, this, one_smul]

theorem KeepsHeights.norm_sub (h : KeepsHeights U) (z : Space) (r : ℝ) :
    ‖U z - onAxis r‖ = ‖z - onAxis r‖ := by
  rw [← sq_eq_sq₀ (norm_nonneg _) (norm_nonneg _), norm_sub_onAxis_sq, norm_sub_onAxis_sq, h,
    U.norm_map]

theorem isAxisymmetric_freeHole (r : ℝ) : IsAxisymmetric (freeHole (onAxis r)) :=
  fun U h => (transport_freeHole ..).trans
    (congrArg _ (by simpa [sub_eq_zero] using (h.norm_sub (U.symm (onAxis r)) r).symm))

theorem KeepsHeights.shellKick (h : KeepsHeights U) :
    (fun z => shellKick e a (U.symm.toAffineIsometryEquiv.symm z)) = shellKick e a := by
  change (fun z => Sea.shellKick e a (U z)) = _
  --> ⊢ (fun z => Sea.shellKick e a (U z)) = Sea.shellKick e a
  ext z
  --> z : Space  ⊢ Sea.shellKick e a (U z) = Sea.shellKick e a z
  simp only [Sea.shellKick, dipoleKick, dataPhase, upright, h.norm_sub]

theorem proj_mem : 𝐏 ∈ axialOps := fun _ _ _ => fermiProj_transport ..

theorem kick_mem : mulOp (shellKick e a) ∈ axialOps := fun U h v => by
  --> ⊢ (mulOp (shellKick e a)) ((compose U) v) = (compose U) ((mulOp (shellKick e a)) v)
  nth_rw 1 [← h.shellKick]; /-> ⊢ (mulOp fun z => shellKick e a (U.symm.toAffineIsometryEquiv.symm z)) ((compose U) v) = … -/ exact mulOp_transport _ _ (isKick_shellKick e a).memLp

theorem inverse_mem (weak : IsWeakKick 1 (shellKick e a)) :
    seaInverse 1 (shellKick e a) ∈ axialOps := fun U h v => by
  --> ⊢ (seaInverse 1 (shellKick e a)) ((compose U) v) = (compose U) ((seaInverse 1 (shellKick e a)) v)
  nth_rw 1 [← h.shellKick]; /-> ⊢ (seaInverse 1 fun z => shellKick e a (U.symm.toAffineIsometryEquiv.symm z)) ((compose U) v) = … -/ exact Growth.isTransported_seaInverse _ weak v

namespace IsAxisymmetric

variable (h : IsAxisymmetric v)
include h

theorem mem : v ∈ ofOrder 0 :=
  mem_ofOrder.2 fun φ => by simpa using h _ (keepsHeights_polarRotation φ)

theorem map (hA : A ∈ axialOps) : IsAxisymmetric (A v) := fun U hU => by rw [← hA U hU, h U hU]

theorem conjugate : IsAxisymmetric (bar v) := fun U hU =>
  have ⟨_, is⟩ := exists_hasValues v
  (is.conjugate.compose U).unique (h U hU ▸ is.compose U).conjugate fun _ => rfl

theorem localOp_mem : localOp v ∈ axialOps := fun U hU w => by
  --> ⊢ (localOp v) ((compose U) w) = (compose U) ((localOp v) w)
  nth_rw 1 [← h U hU]; /-> ⊢ (localOp ((compose U) v)) ((compose U) w) = (compose U) ((localOp v) w) -/ exact isTransported_localOp _ v w

theorem seaValue_mem : mulOp (seaValue v) ∈ axialOps := fun U hU w => by
  --> ⊢ (mulOp (seaValue v)) ((compose U) w) = (compose U) ((mulOp (seaValue v)) w)
  simp only [← localOp_apply]; nth_rw 1 [← h U hU]; /-> ⊢ (localOp ((compose U) w)) ((compose U) v) = (compose U) ((localOp w) v) -/ exact isTransported_localOp _ w v

theorem ketBra_mem : ketBra v v ∈ axialOps := fun U hU w => by
  --> ⊢ (ketBra v v) ((compose U) w) = (compose U) ((ketBra v v) w)
  rw [ketBra_apply, ketBra_apply, map_smul, ← inner_transport v w U.symm.toAffineIsometryEquiv,
    ← compose, h U hU]

end IsAxisymmetric

section

variable (hA : A ∈ axialOps)
include hA

/-- An operator that is symmetric about the axis preserves each order. -/
theorem apply_mem (h : v ∈ ofOrder m) : A v ∈ ofOrder m :=
  mem_ofOrder.2 fun φ => by rw [← hA _ (keepsHeights_polarRotation φ), mem_ofOrder.1 h, map_smul]

theorem apply_reflect : A (reflect v) = reflect (A v) :=
  hA _ (by simp [KeepsHeights, polarRotation_apply, polarRotationFun]) v

end

/-! ### Places -/

variable {order : ℕ → ℕ} {V W : ℕ → Orbital} {i k : ℕ}

@[simp] theorem placed_even : placed order V (2 * j) = V j := by simp [placed]

@[simp] theorem placed_odd :
    placed order V (2 * j + 1) = if order j = 0 then 0 else reflect (V j) := by
  simp [placed, Nat.mul_add_div]

theorem apply_placed (hA : A ∈ axialOps) : A (placed order V i) = placed order (A <| V ·) i := by
  simp only [placed, apply_ite A, map_zero, apply_reflect hA]

theorem placed_sub : placed order (fun j => V j - W j) i = placed order V i - placed order W i := by
  unfold placed; /-> ⊢ (if i % 2 = 0 then (fun j => V j - W j) (i / 2) else if order (i / 2) = 0 then 0 else reflect ((fun j => V j - W j) (i / 2))) = (if i % 2 = 0 then V (i / 2) else if order (i / 2) = 0 then 0 else reflect (V (i / 2))) - if i % 2 = 0 then W (i / 2) else if order (i / 2) = 0 then 0 else reflect (W (i / 2)) -/ split_ifs <;> simp

theorem sum_places {M : Type*} [AddCommMonoid M] (F : ℕ → M) :
    ∑ i ∈ Ico (2 * a) (2 * b), F i =
      ∑ j ∈ range (b - a), (F (2 * (a + j)) + F (2 * (a + j) + 1)) := by
  rw [sum_Ico_eq_sum_range, ← Nat.mul_sub, sum_pairs]; /-> ⊢ ∑ h ∈ range (b - a), (F (2 * a + 2 * h) + F (2 * a + (2 * h + 1))) = … -/ simp only [mul_add, add_assoc]

theorem inner_reflect_eq_zero (hv : v ∈ ofOrder i) (hw : w ∈ ofOrder k) (ne : k ≠ 0) :
    ⟪v, reflect w⟫ = 0 :=
  inner_orders hv (reflect_mem hw) (by omega)

/-- The mirror images have the same overlaps as the originals, and are orthogonal to them. -/
theorem inner_placed (hi : V (i / 2) ∈ ofOrder (order (i / 2)))
    (hk : V (k / 2) ∈ ofOrder (order (k / 2))) :
    ⟪placed order V i, placed order V k⟫ =
      if i % 2 = k % 2 ∧ i % 2 ≤ order (i / 2) then ⟪V (i / 2), V (k / 2)⟫ else 0 := by
  have := inner_reflect_eq_zero hi hk
  --> this : order (k / 2) ≠ 0 → ⟪V (i / 2), reflect (V (k / 2))⟫ = 0
  have := (inner_eq_zero_symm.1 <| inner_reflect_eq_zero hk hi ·)
  --> this : order (i / 2) ≠ 0 → ⟪reflect (V (i / 2)), V (k / 2)⟫ = 0
  have := inner_orders hi hk
  --> this : ↑(order (i / 2)) ≠ ↑(order (k / 2)) → ⟪V (i / 2), V (k / 2)⟫ = 0
  unfold placed
  --> ⊢ ⟪if i % 2 = 0 then V (i / 2) else if order (i / 2) = 0 then 0 else reflect (V (i / 2)), if k % 2 = 0 then V (k / 2) else if order (k / 2) = 0 then 0 else reflect (V (k / 2))⟫ = …
  split_ifs <;> grind [inner_reflect, inner_zero_left, inner_zero_right]

/-- The mirror images are orthogonal to the originals, so they obey the same bounds together. -/
theorem norm_sum_placed {c : ℕ → ℝ} (mem : ∀ j < b, V j ∈ ofOrder (order j))
    (h : ∀ y : ℕ → ℂ, ‖∑ j ∈ range (b - a), y j • V (a + j)‖ ^ 2 ≤
      ∑ j ∈ range (b - a), c (a + j) * ‖y j‖ ^ 2) (x : ℕ → ℂ) :
    ‖∑ i ∈ Ico (2 * a) (2 * b), x i • placed order V i‖ ^ 2 ≤
      ∑ i ∈ Ico (2 * a) (2 * b), c (i / 2) * ‖x i‖ ^ 2 := by
  simp only [sum_places, sum_add_distrib, placed_even, placed_odd, Nat.mul_add_div two_pos]
  --> ⊢ ‖∑ x_1 ∈ range (b - a), x (2 * (a + x_1)) • V (a + x_1) + ∑ x_1 ∈ range (b - a), x (2 * (a + x_1) + 1) • if order (a + x_1) = 0 then 0 else reflect (V (a + x_1))‖ ^ 2 ≤ ∑ x_1 ∈ range (b - a), c (2 * (a + x_1) / 2) * ‖x (2 * (a + x_1))‖ ^ 2 + ∑ x_1 ∈ range (b - a), c (a + x_1 + 1 / 2) * ‖x (2 * (a + x_1) + 1)‖ ^ 2
  rw [norm_add_sq (𝕜 := ℂ), inner_sum, sum_eq_zero (M := ℂ) fun k hk => ?_, map_zero, mul_zero,
    add_zero]
  --> ⊢ ‖…‖ ^ 2 + ‖…‖ ^ 2 ≤ …
  · refine add_le_add (by simpa using h _) (le_of_eq_of_le ?_
      ((h fun j => if order (a + j) = 0 then 0 else x (2 * (a + j) + 1)).trans
        (sum_le_sum fun j hj => ?_)))
    --> ⊢ … = ‖∑ j ∈ range (b - a), (if order (a + j) = 0 then 0 else x (2 * (a + j) + 1)) • V (a + j)‖ ^ 2
    · rw [eq_comm, ← norm_reflect]; /-> ⊢ ‖reflect (∑ j ∈ range (b - a), …)‖ ^ 2 = ‖∑ x_1 ∈ range (b - a), x (2 * (a + x_1) + 1) • if order (a + x_1) = 0 then 0 else reflect (V (a + x_1))‖ ^ 2 -/ simp [apply_ite reflect]
    --> j : ℕ;  hj : j ∈ range (b - a)
    --> ⊢ c (a + j) * ‖if order (a + j) = 0 then 0 else x (2 * (a + j) + 1)‖ ^ 2 ≤ c (a + j + 1 / 2) * ‖x (2 * (a + j) + 1)‖ ^ 2
    have : 0 ≤ c (a + j) := by
      simpa [apply_ite norm, mem_range.1 hj] using
        (sq_nonneg _).trans (h fun k => if k = j then 1 else 0)
    split_ifs
    --> h✝ : order (a + j) = 0  ⊢ c (a + j) * ‖0‖ ^ 2 ≤ c (a + j + 1 / 2) * ‖x (2 * (a + j) + 1)‖ ^ 2
    exacts [by simp; positivity, le_rfl]
  --> k : ℕ;  hk : k ∈ range (b - a)
  --> ⊢ ⟪…, x (2 * (a + k) + 1) • if order (a + k) = 0 then 0 else reflect (V (a + k))⟫ = 0
  rw [sum_inner]
  --> ⊢ ∑ i ∈ range (b - a), ⟪x (2 * (a + i)) • V (a + i), …⟫ = 0
  refine sum_eq_zero fun j hj => ?_
  --> j : ℕ;  hj : j ∈ range (b - a)
  --> ⊢ ⟪x (2 * (a + j)) • V (a + j), x (2 * (a + k) + 1) • if order (a + k) = 0 then 0 else reflect (V (a + k))⟫ = 0
  rw [inner_smul_left, inner_smul_right]
  --> ⊢ (starRingEnd ℂ) (x (2 * (a + j))) * (x (2 * (a + k) + 1) * ⟪V (a + j), …⟫) = 0
  split_ifs with ne
  --> ne : order (a + k) = 0
  --> ⊢ (starRingEnd ℂ) (x (2 * (a + j))) * (x (2 * (a + k) + 1) * ⟪V (a + j), 0⟫) = 0
  · simp
  --> ne : ¬order (a + k) = 0
  --> ⊢ (starRingEnd ℂ) (x (2 * (a + j))) * (x (2 * (a + k) + 1) * ⟪V (a + j), reflect (V (a + k))⟫) = 0
  · simp [inner_reflect_eq_zero (mem (a + j) (by grind)) (mem (a + k) (by grind)) ne]

/-- Only the vectors of one order can add up. -/
theorem norm_sum_orders {s : Finset ℕ} {c : ℝ} (mem : ∀ j ∈ s, V j ∈ ofOrder (order j))
    (h : ∀ k ∈ s, ∑ j ∈ s with order j = order k, ‖V j‖ ^ 2 ≤ c) (y : ℕ → ℂ) :
    ‖∑ j ∈ s, y j • V j‖ ^ 2 ≤ ∑ j ∈ s, c * ‖y j‖ ^ 2 := by
  have part (m : ℕ) : ∑ j ∈ s with order j = m, y j • V j ∈ ofOrder m :=
    sum_mem fun j hj => (mem_filter.1 hj).2 ▸ Submodule.smul_mem _ _ (mem j (mem_filter.1 hj).1)
  simp only [← sum_fiberwise_of_maps_to (s := s) fun _ => mem_image_of_mem order]
  --> ⊢ ‖∑ j ∈ image order s, ∑ j ∈ s with order j = j, y j • V j‖ ^ 2 ≤ ∑ j ∈ image order s, ∑ j ∈ s with order j = j, c * ‖y j‖ ^ 2
  rw [norm_sum_sq fun m _ m' _ ne => inner_orders (part m) (part m') (mod_cast ne)]
  --> ⊢ ∑ i ∈ image order s, ‖∑ j ∈ s with order j = i, y j • V j‖ ^ 2 ≤ …
  refine sum_le_sum (forall_mem_image.2 fun k hk => ?_)
  --> k : ℕ;  hk : k ∈ s
  --> ⊢ ‖∑ j ∈ s with order j = order k, y j • V j‖ ^ 2 ≤ ∑ j ∈ s with order j = order k, c * ‖y j‖ ^ 2
  grw [(ColumnsLe.of_rss_le le_rfl).2, mul_pow, rss_sq, rss_sq, h k hk, mul_sum]

end Jellium.Sharp.Modes

end

end Jellium.Upper.Sharp.Modes.Order

section Jellium.Upper.Sharp.Modes.Level

/-!
# The holes below a level

Zernike's orbitals below the level `L` fill a ball whose radius is about `L`. So the other holes are
scarce inside it, and hardly feel a kick there.

We call the former *low* and the latter *high*. A label `⟨k, n⟩` of order `m` stands for term `n` of
the degree `|m| + k`, whose level is `|m| + k + 2 n`. The main statement is `norm_seaValue_sq_le`.
-/

open Real Finset Numerics Jellium.Math Jellium.Kick Jellium.Dipoles Jellium.Sharp.Sea
open scoped Shortcuts ComplexConjugate ComplexInnerProductSpace

noncomputable section

namespace Jellium.Sharp.Modes

/-- The row of a label in the checker's matrices. -/
def rowOf (x : Label) : ℕ := sea_size (x.1 + 2 * x.2) + x.2

/-- The orbital with this order and label, if we count its degree from its order. -/
def lowVec (m : ℤ) (x : Label) : Orbital := basis 0 (m.natAbs + x.1) x.2 m

/-- The projection on the holes of order `m` below the level `L`. -/
def orderProj (L : ℕ) (m : ℤ) : Op := dyads (labels (L - m.natAbs)) (lowVec m) (lowVec m)

/-- The projection on all holes below that level. -/
def lowProj (L : ℕ) : Op := ∑ m ∈ Ioo (-L : ℤ) L, orderProj L m

/-- The part of order `m`, reflected if that order is negative. -/
def rightPart (L : ℕ) (m : ℤ) : Op := dyads (labels (L - m.natAbs)) (lowVec m.natAbs) (lowVec m)

variable {M : Type*} [AddCommMonoid M] {L L' t : ℕ} {m : ℤ} {x : Label} {v : Orbital}

/-! ### Labels -/

theorem labels_mono (h : L ≤ L') : labels L ⊆ labels L' := by grind

theorem sum_rowOf (F : ℕ → M) : ∑ x ∈ labels L, F (rowOf x) = ∑ i ∈ range (sea_size L), F i := by
  rw [sum_labels, sea_size, sum_rows]
  --> ⊢ ∑ n ∈ range L, ∑ i ∈ range (n / 2 + 1), F (rowOf ⟨n - 2 * i, i⟩) = ∑ c ∈ range L, ∑ j ∈ range (c / 2 + 1), F (∑ i ∈ range c, (i / 2 + 1) + j)
  congr! 3 with n _ p hp
  --> n : ℕ;  a✝ : n ∈ range L;  p : ℕ;  hp : p ∈ range (n / 2 + 1)
  --> ⊢ rowOf ⟨n - 2 * p, p⟩ = ∑ i ∈ range n, (i / 2 + 1) + p
  rw [rowOf, Nat.sub_add_cancel (by grind)]
  --> ⊢ sea_size n + ⟨n - 2 * p, p⟩.snd = ∑ i ∈ range n, (i / 2 + 1) + p
  rfl

theorem rowOf_lt (h : x ∈ labels L) : rowOf x < sea_size L :=
  lt_sum_rows (size := (· / 2 + 1)) (mem_labels.1 h) (by omega)

theorem exists_rowOf {i : ℕ} (h : i ∈ range (sea_size L)) : ∃ x ∈ labels L, rowOf x = i := by
  by_contra! no
  --> no : ∀ x ∈ labels L, rowOf x ≠ i  ⊢ False
  simpa +contextual [no, mem_range.1 h] using @sum_rowOf ℕ _ L fun k => if k = i then 1 else 0

/-! ### Projections -/

theorem orthonormal_all : Orthonormal ℂ fun y : Σ _ : ℤ, Label => lowVec y.1 y.2 :=
  orthonormal_iff_ite.2 fun ⟨m, k, n⟩ ⟨m', k', n'⟩ =>
    (inner_basis le_self_add le_self_add rfl).trans (if_congr (by simp; omega) rfl rfl)

theorem orthonormal_lowVec (m : ℤ) : Orthonormal ℂ (lowVec m) :=
  orthonormal_all.comp (Sigma.mk m) sigma_mk_injective

theorem isStarProjection_orderProj (L : ℕ) (m : ℤ) : IsStarProjection (orderProj L m) :=
  isStarProjection_dyads (orthonormal_lowVec m)

theorem isStarProjection_lowProj (L : ℕ) : IsStarProjection (lowProj L) := by
  simp only [lowProj, orderProj, dyads, sum_sigma']; /-> ⊢ IsStarProjection (∑ x ∈ (Ioo (-↑L) ↑L).sigma fun a => labels (L - a.natAbs), ketBra (lowVec x.fst x.snd) (lowVec x.fst x.snd)) -/ exact isStarProjection_dyads orthonormal_all

theorem lowVec_mem : lowVec m x ∈ ofOrder m := basis_mem le_self_add

theorem inner_lowVec_tableVec {μ : ℕ} (h : sea_order t = μ ∧ sea_first_panel t = 0) :
    ⟪lowVec μ x, tableVec t⟫ = sea_coeff t 0 (μ + x.1) x.2 := by
  rw [← inner_basis_tableVec (by simp [h])]; /-> ⊢ ⟪lowVec (↑μ) x, tableVec t⟫ = ⟪basis (sea_panel t 0) (μ + x.fst) x.snd ↑(sea_order t), tableVec t⟫ -/ simp [lowVec, sea_panel, h]

theorem reflect_lowVec : reflect (lowVec m x) = lowVec (-m) x := by
  rw [lowVec, reflect_basis le_self_add, lowVec, Int.natAbs_neg]

theorem orderProj_mem : orderProj L m v ∈ ofOrder m := by
  rw [orderProj, dyads_apply]; /-> ⊢ ∑ i ∈ labels (L - m.natAbs), ⟪lowVec m i, v⟫ • lowVec m i ∈ ofOrder m -/ exact sum_mem fun _ _ => Submodule.smul_mem _ _ lowVec_mem

theorem proj_mul_orderProj : 𝐏 * orderProj L m = orderProj L m :=
  mul_dyads.trans (dyads_congr fun _ _ => proj_basis le_self_add)

theorem orderProj_mul_proj : orderProj L m * 𝐏 = orderProj L m := by
  rw [← star_inj, star_mul, star_fermiProj, (isStarProjection_orderProj L m).2, proj_mul_orderProj]

theorem proj_lowProj : 𝐏 (lowProj L v) = lowProj L v := by
  simp only [← mul_apply_eq_comp, lowProj, mul_sum, proj_mul_orderProj]

theorem lowProj_eq (h : v ∈ ofOrder m) : lowProj L v = orderProj L m v := by
  rw [lowProj, _root_.sum_apply]
  --> ⊢ ∑ i ∈ Ioo (-↑L) ↑L, (orderProj L i) v = (orderProj L m) v
  refine sum_eq_single m (fun m' _ ne => ?_) fun out => ?_ <;> rw [orderProj, dyads_apply]
  --> m' : ℤ;  x✝ : m' ∈ Ioo (-↑L) ↑L;  ne : m' ≠ m
  --> ⊢ ∑ i ∈ labels (L - m'.natAbs), ⟪lowVec m' i, v⟫ • lowVec m' i = 0
  exacts [by simp [inner_orders lowVec_mem h ne], sum_eq_zero (by grind)]

theorem norm_lowProj_sq :
    ‖lowProj L v‖ ^ 2 =
      ∑ m ∈ Ioo (-L : ℤ) L, ∑ x ∈ labels (L - m.natAbs), ‖⟪lowVec m x, v⟫‖ ^ 2 := by
  simp only [lowProj, orderProj, dyads, sum_sigma']
  --> ⊢ ‖(∑ x ∈ (Ioo (-↑L) ↑L).sigma fun a => labels (L - a.natAbs), ketBra (lowVec x.fst x.snd) (lowVec x.fst x.snd)) v‖ ^ 2 = ∑ x ∈ (Ioo (-↑L) ↑L).sigma fun a => labels (L - a.natAbs), ‖⟪lowVec x.fst x.snd, v⟫‖ ^ 2
  rw [← dyads, norm_dyads_apply orthonormal_all, rss_sq]

theorem sum_rightPart : ∑ m ∈ Ioo (-L : ℤ) L, ‖rightPart L m v‖ ^ 2 = ‖lowProj L v‖ ^ 2 := by
  simp only [norm_lowProj_sq, rightPart, norm_dyads_apply (orthonormal_lowVec _), rss_sq]

theorem orderProj_rightPart (le : L ≤ L') :
    orderProj L' m.natAbs (rightPart L m v) = rightPart L m v := by
  rw [← mul_apply_eq_comp, rightPart, mul_dyads, orderProj,
    dyads_congr fun _ hx => dyads_basis (orthonormal_lowVec _) (labels_mono (by omega) hx)]

theorem orderProj_eq_rightPart :
    orderProj L m v = if 0 ≤ m then rightPart L m v else reflect (rightPart L m v) := by
  simp only [← mul_apply_eq_comp, rightPart, mul_dyads, reflect_lowVec, orderProj]
  --> ⊢ (dyads (labels (L - m.natAbs)) (lowVec m) (lowVec m)) v = if 0 ≤ m then (dyads (labels (L - m.natAbs)) (lowVec ↑m.natAbs) (lowVec m)) v else (dyads (labels (L - m.natAbs)) (fun x => lowVec (-↑m.natAbs) x) (lowVec m)) v
  split_ifs
  --> h✝ : 0 ≤ m
  --> ⊢ (dyads (labels (L - m.natAbs)) (lowVec m) (lowVec m)) v = (dyads (labels (L - m.natAbs)) (lowVec ↑m.natAbs) (lowVec m)) v
  exacts [by rw [show (m.natAbs : ℤ) = m by omega], by rw [show -(m.natAbs : ℤ) = m by omega]]

/-! ### Mirror images -/

section Placed

variable {order : ℕ → ℕ} {V : ℕ → Orbital} {a b i : ℕ}

theorem lowProj_placed (mem : V (i / 2) ∈ ofOrder (order (i / 2))) :
    lowProj L (placed order V i) = placed order (fun j => orderProj L (order j) (V j)) i := by
  simp [placed, apply_ite (lowProj L), lowProj_eq mem, lowProj_eq (reflect_mem mem), orderProj,
    dyads_apply, ← reflect_lowVec]

/-- The two places of a mode see the parts of a vector with the two signs of its order. -/
theorem sum_placed (c : ℕ → ℝ) :
    ∑ i ∈ Ico (2 * a) (2 * b),
        ‖⟪placed order (fun j => orderProj L (order j) (V j)) i, v⟫‖ ^ 2 / c (i / 2) =
      ∑ j ∈ Ico a b, ∑ m ∈ {(order j : ℤ), -(order j : ℤ)}, ‖⟪V j, rightPart L m v⟫‖ ^ 2 / c j := by
  rw [sum_places, sum_Ico_eq_sum_range]
  --> ⊢ ∑ j ∈ range (b - a), (‖⟪placed order … (2 * (a + j)), v⟫‖ ^ 2 / c (2 * (a + j) / 2) + ‖⟪placed order (fun j => (orderProj L ↑(order j)) (V j)) (2 * (a + j) + 1), v⟫‖ ^ 2 / c ((2 * (a + j) + 1) / 2)) = ∑ k ∈ range (b - a), ∑ m ∈ {↑(order (a + k)), -↑(order (a + k))}, ‖⟪V (a + k), (rightPart L m) v⟫‖ ^ 2 / c (a + k)
  refine sum_congr rfl fun j _ => ?_
  --> j : ℕ;  x✝ : j ∈ range (b - a)
  --> ⊢ … + … = ∑ m ∈ {↑(order (a + j)), -↑(order (a + j))}, ‖⟪V (a + j), (rightPart L m) v⟫‖ ^ 2 / c (a + j)
  simp only [placed_even, placed_odd, Nat.mul_add_div two_pos, Nat.mul_div_right _ two_pos]
  --> ⊢ ‖⟪(orderProj L ↑(order (a + j))) (V (a + j)), v⟫‖ ^ 2 / c (a + j) + ‖⟪if order (a + j) = 0 then 0 else reflect ((orderProj L ↑(order (a + j))) (V (a + j))), v⟫‖ ^ 2 / c (a + j + 1 / 2) = …
  split_ifs with zero
  on_goal 2 => rw [sum_pair (by omega)]
  --> zero : order (a + j) = 0  ⊢ … + ‖⟪0, v⟫‖ ^ 2 / c (a + j + 1 / 2) = …
  all_goals simp [zero, orderProj, rightPart, dyads_apply, reflect_lowVec, mul_comm]

end Placed

/-! ### The high holes -/

/-- For a function that is symmetric about some other axis, Unsöld's theorem sums over the
orders. -/
theorem norm_lowProj_of_tilted (ω : Dir) (a : ℕ → ℕ → ℂ)
    (h : ∀ m l j, m.natAbs ≤ l → ⟪v, basis 0 l j m⟫ = a l j * sphY l m ω) :
    ‖lowProj L v‖ ^ 2 = ∑ x ∈ labels L, (2 * x.1 + 1) * ‖a x.1 x.2‖ ^ 2 := by
  have (l : ℕ) : (2 * l + 1 : ℝ) = ∑ m ∈ Icc (-l : ℤ) l, ‖sphY l m ω‖ ^ 2 :=
    Complex.ofReal_injective <| by
      --> l : ℕ  ⊢ ↑(2 * ↑l + 1) = ↑(∑ m ∈ Icc (-↑l) ↑l, ‖sphY l m ↑ω‖ ^ 2)
      simpa [Complex.conj_mul', legendre, gegenbauer_one] using (sum_conj_sphY_mul l ω ω).symm
  simp only [norm_lowProj_sq, this, sum_mul, sum_sigma', norm_inner_symm _ v, lowVec,
    h _ _ _ le_self_add, norm_mul, mul_pow]
  --> ⊢ ∑ x ∈ (Ioo (-↑L) ↑L).sigma fun a => labels (L - a.natAbs), ‖a (x.fst.natAbs + x.snd.fst) x.snd.snd‖ ^ 2 * ‖sphY (x.fst.natAbs + x.snd.fst) x.fst ↑ω‖ ^ 2 = ∑ x ∈ (labels L).sigma fun a => Icc (-↑a.fst) ↑a.fst, ‖sphY x.fst.fst x.snd ↑ω‖ ^ 2 * ‖a x.fst.fst x.fst.snd‖ ^ 2
  apply sum_nbij' (fun y => ⟨⟨y.1.natAbs + y.2.1, y.2.2⟩, y.1⟩)
    fun y => ⟨y.2, y.1.1 - y.2.natAbs, y.1.2⟩
  --> ⊢ ∀ a ∈ …, ⟨⟨a.fst.natAbs + a.snd.fst, a.snd.snd⟩, a.fst⟩ ∈ …
  all_goals simp only [Sigma.forall, mem_sigma, mem_labels, mem_Ioo, mem_Icc]; grind

/-- **The high holes are scarce** where the low ones fill the sea. The sum is the density of the low
ones, relative to that of the whole sea. -/
theorem norm_seaValue_sq_le (high : lowProj L v = 0) (r : ℝ) (ω : Dir) :
    ‖seaValue v (r • ω)‖ ^ 2 ≤
      (1 - ∑ n ∈ range L, (n + 2).choose 2 * levelRadial n r ^ 2) * ‖v‖ ^ 2 := by
  -- The number of orbitals on level `n`.
  have count (n : ℕ) : ∑ p ∈ range (n / 2 + 1), (2 * (n - 2 * p) + 1) = (n + 2).choose 2 := by
    induction n using Nat.twoStepInduction with
    --> ih : ∑ p ∈ range (n / 2 + 1), (2 * (n - 2 * p) + 1) = (n + 2).choose 2
    --> a✝ : ∑ p ∈ range ((n + 1) / 2 + 1), (2 * (n + 1 - 2 * p) + 1) = (n + 1 + 2).choose 2
    --> ⊢ ∑ p ∈ range ((n + 2) / 2 + 1), (2 * (n + 2 - 2 * p) + 1) = (n + 2 + 2).choose 2
    | more n ih => rw [sum_range_succ']; simp [mul_add, ih, Nat.choose_succ_succ]; /-> ⊢ 1 + n + (n + n.choose 2) + (2 * n + 4 + 1) = 1 + (1 + (1 + n)) + (1 + (1 + n) + (1 + n + (n + n.choose 2))) -/ ring
    | _ => rfl
  have proj := isStarProjection_lowProj L
  --> proj : IsStarProjection (lowProj L)
  have : seaValue v (r • ω) = ⟪freeHole (r • ω) - lowProj L (freeHole (r • ω)), v⟫ := by
    rw [inner_sub_left, proj.inner_left, high, inner_zero_right, sub_zero, seaValue]
  grw [this, norm_inner_le_norm, mul_pow, proj.norm_sub_sq, norm_freeHole, one_pow,
    norm_lowProj_of_tilted ω _ fun _ _ _ hm => seaValue_basis hm r ω, sum_labels]
  --> ⊢ (1 - ∑ n ∈ range L, ∑ i ∈ range (n / 2 + 1), (2 * ↑⟨n - 2 * i, i⟩.fst + 1) * ‖Complex.I ^ (⟨n - 2 * i, i⟩.fst + 2 * ⟨n - 2 * i, i⟩.snd) * ↑(levelRadial (⟨n - 2 * i, i⟩.fst + 2 * ⟨n - 2 * i, i⟩.snd) r)‖ ^ 2) * ‖v‖ ^ 2 ≤ …
  simp only [← count, Nat.cast_sum, sum_mul]
  --> ⊢ (1 - ∑ x ∈ range L, ∑ x_1 ∈ range (x / 2 + 1), (2 * ↑(x - 2 * x_1) + 1) * ‖Complex.I ^ (x - 2 * x_1 + 2 * x_1) * ↑(levelRadial (x - 2 * x_1 + 2 * x_1) r)‖ ^ 2) * ‖v‖ ^ 2 ≤ (1 - ∑ x ∈ range L, ∑ i ∈ range (x / 2 + 1), ↑(2 * (x - 2 * i) + 1) * levelRadial x r ^ 2) * ‖v‖ ^ 2
  apply le_of_eq
  --> ⊢ (1 - ∑ x ∈ range L, ∑ x_1 ∈ range (x / 2 + 1), (2 * ↑(x - 2 * x_1) + 1) * ‖Complex.I ^ (x - 2 * x_1 + 2 * x_1) * ↑(levelRadial (x - 2 * x_1 + 2 * x_1) r)‖ ^ 2) * ‖v‖ ^ 2 = (1 - ∑ x ∈ range L, ∑ i ∈ range (x / 2 + 1), ↑(2 * (x - 2 * i) + 1) * levelRadial x r ^ 2) * ‖v‖ ^ 2
  congr! 4 with n _ p hp
  --> n : ℕ;  a✝ : n ∈ range L;  p : ℕ;  hp : p ∈ range (n / 2 + 1)
  --> ⊢ (2 * ↑(n - 2 * p) + 1) * ‖Complex.I ^ (n - 2 * p + 2 * p) * ↑(levelRadial (n - 2 * p + 2 * p) r)‖ ^ 2 = ↑(2 * (n - 2 * p) + 1) * levelRadial n r ^ 2
  rw [Nat.sub_add_cancel (by grind)]; /-> ⊢ (2 * ↑(n - 2 * p) + 1) * ‖Complex.I ^ n * ↑(levelRadial n r)‖ ^ 2 = … -/ simp

end Jellium.Sharp.Modes

end

end Jellium.Upper.Sharp.Modes.Level

section Jellium.Upper.Sharp.Modes.Ball

/-!
# Products of tables in a ball

We cut each product off at the edge of a grid. Its distance from another table, and its coefficients
in the sea, are then integrals over that ball.

This file bounds the errors of their cubature, in exact arithmetic. The four quantities that
`Tasks.py` needs are in `norm_localOp_high`, `norm_outside_sq`, `norm_misfit_sq` and
`norm_coefficient_sub`.
-/

open MeasureTheory Real Finset Metric Numerics Jellium.Math Jellium.Kick
open Jellium.Dipoles Jellium.Sharp.Sea
open Complex (I)
open Jellium.Growth (ν)
open scoped Shortcuts ComplexConjugate ComplexInnerProductSpace

noncomputable section

namespace Jellium.Sharp.Modes

/-- The projection on the ball of grid `g`. -/
def cutOff (g : ℕ) : Op := mulOp ((ball 0 (sea_extent g)).indicator 1)

/-- The values of an orbital of the sea on a grid. -/
def gridOrbital (g m l j i : ℕ) (c : ℝ) : ℂ :=
  I ^ (l + 2 * j) * sea_zernike (l + 2 * j) (sea_radius g i) * sea_harmonic m l c

variable {g q t u o l j B N B' N' : ℕ} {m : ℤ} {v w : Orbital} {f f' : Space → ℂ} {η M M' L L' : ℝ}
  {F G : ℕ → ℝ → ℂ}

theorem memLp_ball (R : ℝ) : MemLp ((ball (0 : Space) R).indicator (1 : Space → ℂ)) ⊤ :=
  (memLp_top_const _).indicator measurableSet_ball.nullMeasurableSet

theorem _root_.Jellium.Sharp.Sea.HasValues.cutOff (h : HasValues v f) (g : ℕ) :
    HasValues (cutOff g v) ((ball 0 (sea_extent g)).indicator f) :=
  (h.mul (memLp_ball _)).congr (by simp [Set.indicator])

theorem isStarProjection_cutOff (g : ℕ) : IsStarProjection (cutOff g) :=
  ⟨(mulOp_mul (memLp_ball _) (memLp_ball _)).symm.trans
      (congrArg _ (by ext; /-> x✝ : Space  ⊢ (ball 0 (sea_extent g)).indicator 1 x✝ * (ball 0 (sea_extent g)).indicator 1 x✝ = (ball 0 (sea_extent g)).indicator 1 x✝ -/ simp +contextual [Set.indicator])),
    (star_mulOp (memLp_ball _)).trans (congrArg _ (by ext; /-> x✝ : Space  ⊢ (starRingEnd ℂ) ((ball 0 (sea_extent g)).indicator 1 x✝) = (ball 0 (sea_extent g)).indicator 1 x✝ -/ simp [Set.indicator]))⟩

theorem cutOff_mem : cutOff g ∈ axialOps := fun U _ v => by
  --> ⊢ (cutOff g) ((compose U) v) = (compose U) ((cutOff g) v)
  rw [cutOff, compose, ← mulOp_transport _ _ (memLp_ball _)]
  --> ⊢ (mulOp ((ball 0 (sea_extent g)).indicator 1)) ((transport U.symm.toAffineIsometryEquiv) v) = (mulOp fun x => (ball 0 (sea_extent g)).indicator 1 (U.symm.toAffineIsometryEquiv.symm x)) ((transport U.symm.toAffineIsometryEquiv) v)
  congr! 3 with z
  --> z : Space
  --> ⊢ (ball 0 (sea_extent g)).indicator 1 z = (ball 0 (sea_extent g)).indicator 1 (U.symm.toAffineIsometryEquiv.symm z)
  change _ = Set.indicator _ _ (U z)
  --> ⊢ (ball 0 (sea_extent g)).indicator 1 z = (ball 0 (sea_extent g)).indicator 1 (U z)
  simp [Set.indicator]

theorem inner_cutOff (hv : HasValues v f) (hw : HasValues w f') :
    ⟪cutOff g v, w⟫ = ν * ∫ z in ball 0 (sea_extent g), conj (f z) * f' z := by
  rw [(hv.cutOff g).inner hw, ← integral_indicator measurableSet_ball]
  --> ⊢ ↑ν * ∫ (z : Space), (starRingEnd ℂ) ((ball 0 (sea_extent g)).indicator f z) * f' z = ↑ν * ∫ (x : Space), (ball 0 (sea_extent g)).indicator (fun z => (starRingEnd ℂ) (f z) * f' z) x
  simp [Set.indicator, apply_ite conj]

theorem localOp_cutOff : localOp (cutOff g v) = cutOff g * localOp v :=
  localOp_mulOp (memLp_ball _) v

theorem _root_.Jellium.Sharp.Sea.HasValues.times (h : HasValues v f) (w : Orbital) :
    HasValues (localOp v w) fun z => seaValue w z * f z :=
  localOp_apply v w ▸ h.mul (memLp_seaValue w)

theorem hasValues_hole (h : 𝐏 v = v) : HasValues v (seaValue v) := by
  simpa only [h] using hasValues_seaValue v

theorem norm_localOp_le {a b : ℝ} (hv : ‖v‖ ≤ a) (hw : ‖w‖ ≤ b) : ‖localOp v w‖ ≤ a * b :=
  (localOp v).le_of_opNorm_le_of_le (hsLe_localOp hv).norm_le hw

theorem memLp_tableFun (t : ℕ) : MemLp (tableFun t) ⊤ :=
  memLp_top_of_bound (continuous_tableFun t).aestronglyMeasurable _
    (.of_forall (norm_tableFun_le t))

theorem norm_tableFun_mul (t : ℕ) {a : ℝ} (h : ‖v‖ ≤ a) : ‖mulOp (tableFun t) v‖ ≤ sea_sup t * a :=
  norm_mulOp_apply_le (memLp_tableFun t) (norm_tableFun_le t) h

open Growth in
/-- Along any line, a hole grows like a plane wave with Fermi's momentum. -/
theorem hasExpType_seaValue (hη : 0 < η) (v : Orbital) (ω : Dir) :
    HasExpType η 1 ‖v‖ fun r => seaValue v (r • ω) := by
  have : HasExpType η 1 (‖v‖ * √ν) fun r => ⟪v, fermiVec 1 (r • ω)⟫ :=
    Strip.of_entire (g := fun z => ⟪v, complexVec (ofSpace 0 + z • ofSpace ω.1)⟫) hη
      ((differentiable_inner_complexVec v).comp (by fun_prop))
      (fun x => by rw [← ofSpace_smul, ← ofSpace_add, zero_add, complexVec_ofSpace]) fun z _ => by
        --> z : ℂ;  x✝ : |z.im| < η
        --> ⊢ ‖⟪v, complexVec (ofSpace 0 + z • ofSpace ↑ω)⟫‖ ≤ ‖v‖ * √ν * rexp (1 * |z.im|)
        grw [norm_inner_le_norm, norm_complexVec_add_le, ComplexPoint.im_smul_ofSpace,
          Dir.norm_smul, complexVec_ofSpace, fermiVec_eq, norm_smul, norm_freeHole]
        --> ⊢ ‖v‖ * (rexp |z.im| * (‖↑√ν‖ * 1)) ≤ ‖v‖ * √ν * rexp (1 * |z.im|)
        exact le_of_eq (by simp [abs_of_nonneg]; /-> ⊢ ‖v‖ * (rexp |z.im| * √ν) = ‖v‖ * √ν * rexp |z.im| -/ ring)
  exact ((this.conjugate.real_mul (√ν)⁻¹).mono le_rfl
    (by have := ν_pos; simp [abs_of_nonneg, field])).congr fun r => by
      --> r : ℝ  ⊢ ↑(√ν)⁻¹ * (starRingEnd ℂ) ⟪v, fermiVec 1 (r • ↑ω)⟫ = seaValue v (r • ↑ω)
      simp [fermiVec_eq, seaValue, inv_mul_cancel_left₀ root_ne_zero, -Complex.coe_smul]

/-- The orbitals of the sea are smooth enough for a grid, which knows their values exactly. -/
theorem sampled_basis (hg : IsGrid g) (hη : 0 < η) {m : ℕ} (hm : m ≤ l) :
    Sampled g η m 1 l 1 1 (seaValue (basis 0 l j m)) (gridOrbital g m l j) := by
  have unit : ‖basis 0 l j m‖ = 1 := by simpa [lowVec, hm] using (orthonormal_lowVec m).1 ⟨l - m, j⟩
  have polar (r : ℝ) {x : Space} (h : ‖x‖ = 1) :=
    seaValue_basis (m := m) (j := j) hm r ⟨x, by simpa⟩
  --> polar : ∀ (r : ℝ) {x : Space} (h : ‖x‖ = 1), seaValue (basis 0 l j ↑m) (r • ↑⟨x, ⋯⟩) = I ^ (l + 2 * j) * ↑(levelRadial (l + 2 * j) r) * sphY l ↑m ↑⟨x, ⋯⟩
  refine ⟨continuous_seaValue, fun r φ c hc => ?_, fun r c hc => ?_,
      fun ω => by simpa [unit] using hasExpType_seaValue hg.strip_pos (basis 0 l j m) ω,
      fun r => .of_forall hη (fun τ hτ => ((hasExpType_sphY hm hτ).const_mul le_rfl).congr fun θ =>
          (polar r (norm_meridian θ)).symm)
        fun _ => unit ▸ norm_seaValue_le _ _,
      fun i hi c hc => ?_⟩ <;>
    simp only [polar _ (norm_direction hc _), sphY_direction hc, mul_zero, cis_zero, mul_one]
  --> r φ c : ℝ;  hc : c ∈ Set.Icc (-1) 1
  --> ⊢ I ^ (l + 2 * j) * ↑(levelRadial (l + 2 * j) r) * (↑(sea_harmonic (↑m).natAbs l c) * cis (↑↑m * φ)) = I ^ (l + 2 * j) * ↑(levelRadial (l + 2 * j) r) * ↑(sea_harmonic (↑m).natAbs l c) * cis (↑↑m * φ)
  · ring
  --> r c : ℝ;  hc : c ∈ Set.Icc (-1) 1
  --> ⊢ I ^ (l + 2 * j) * ↑(levelRadial (l + 2 * j) (-r)) * ↑(sea_harmonic (↑m).natAbs l c) = (starRingEnd ℂ) (I ^ (l + 2 * j) * ↑(levelRadial (l + 2 * j) r) * ↑(sea_harmonic (↑m).natAbs l c))
  · have (r : ℝ) : I ^ (l + 2 * j) * levelRadial (l + 2 * j) r =
        I ^ l * radial 0 l (sea_profile 0 l j) r := by
      simp [radial_zero, pow_add, pow_mul, mul_assoc]
    rw [this, this, radial_neg, map_mul _ (_ * _), Complex.conj_ofReal]
  --> i : ℕ;  hi : i ∈ range (sea_radii g);  c : ℝ;  hc : c ∈ Set.Icc (-1) 1
  --> ⊢ ‖I ^ (l + 2 * j) * ↑(levelRadial (l + 2 * j) (sea_radius g i)) * ↑(sea_harmonic (↑m).natAbs l c) - gridOrbital g m l j i c‖ ≤ 1 - 1
  · simp [gridOrbital, sea_zernike_eq (hg.radius_spec hi).1]

/-- A function may be left out of a sum. -/
theorem _root_.Jellium.Sharp.Sea.Sampled.shrink (h : Sampled g η m B N M M' f F) {a : ℝ}
    (ha : |a| ≤ 1) : Sampled g η m B N M M' (a * f ·) (a * F · ·) :=
  have s := h.smul a
  have le := mul_le_of_le_one_left (h.circle 0).nonneg ha
  ⟨s.continuous, s.turn, s.flip, fun ω => (s.line ω).mono le_rfl le,
    fun r => (s.circle r).mono le_rfl le, fun i hi c hc => by
      --> ⊢ ‖↑a * f (sea_radius g i • direction c 0) - ↑a * F i c‖ ≤ M' - M
      simpa only [mul_sub, one_mul] using
        norm_mul_le_of_le ((Complex.norm_real a).trans_le ha) (h.near i hi c hc)⟩

/-- A table has no degrees below its order. -/
theorem gridValue_from (i : ℕ) (c : ℝ) :
    letI m := sea_order t
    gridValue g t i c = ∑ x ∈ range (sea_degrees t - m),
      I ^ (m + x) * gridWave g t i (m + x) * sea_harmonic m (m + x) c := by
  rw [gridValue_eq, ← sum_subset (s₁ := Ico (sea_order t) (sea_degrees t)) (by grind)
      fun l _ _ => by simp [gridWave, sea_terms, show ¬sea_order t ≤ l by grind],
    sum_Ico_eq_sum_range]

/-- Parseval's identity for the harmonics of one order. -/
theorem integral_norm_sum_sq (m : ℕ) (s : Finset ℕ) (a : ℕ → ℂ) :
    ∫ ω, ‖∑ x ∈ s, a x * sphY (m + x) m ω‖ ^ 2 ∂𝕊 = ∑ x ∈ s, ‖a x‖ ^ 2 := by
  have pair (x y) :
      ∫ ω, conj (sphY (m + x) m ω) * sphY (m + y) m ω ∂𝕊 = if x = y then 1 else 0 := by
    rw [integral_dir fun ω => conj (sphY _ m ω) * sphY _ m ω]
    --> ⊢ (4 * π)⁻¹ • ∫ (x_1 : Space), (starRingEnd ℂ) (sphY (m + x) (↑m) x_1) * sphY (m + y) (↑m) x_1 ∂sphereMeasure = if x = y then 1 else 0
    simp only [conj_sphY_mul_eq, integral_smul]
    --> ⊢ (4 * π)⁻¹ • (4 * π) • ∫ (a : Space), (starRingEnd ℂ) (solidY (m + x) (↑m) a) * solidY (m + y) (↑m) a ∂sphereMeasure = if x = y then 1 else 0
    rw [inv_smul_smul₀ (by positivity), integral_conj_solidY_mul (by simp) (by simp)]
    --> ⊢ (if m + x = m + y ∧ ↑m = ↑m then 1 else 0) = if x = y then 1 else 0
    simp
  rw [← Complex.ofReal_inj, ← integral_complex_ofReal]
  --> ⊢ ∫ (x : Dir), ↑(‖∑ x_1 ∈ s, a x_1 * sphY (m + x_1) ↑m ↑x‖ ^ 2) ∂𝕊 = ↑(∑ x ∈ s, ‖a x‖ ^ 2)
  push_cast [← Complex.conj_mul', map_sum, map_mul, sum_mul_sum, mul_mul_mul_comm (conj (a _))]
  --> ⊢ ∫ (x : Dir), ∑ x_1 ∈ s, ∑ x_2 ∈ s, (starRingEnd ℂ) (a x_1) * a x_2 * ((starRingEnd ℂ) (sphY (m + x_1) ↑m ↑x) * sphY (m + x_2) ↑m ↑x) ∂𝕊 = ∑ x ∈ s, (starRingEnd ℂ) (a x) * a x
  rw [← funext fun _ => sum_product' .., integral_finsetSum]
  --> ⊢ ∑ i ∈ s ×ˢ s, ∫ (a_1 : Dir), (starRingEnd ℂ) (a i.1) * a i.2 * ((starRingEnd ℂ) (sphY (m + i.1) ↑m ↑a_1) * sphY (m + i.2) ↑m ↑a_1) ∂𝕊 = …
  exacts [by simp +contextual [sum_product, integral_const_mul, pair], fun _ _ => integrable_dir]

variable (hg : IsGrid g) (hq : IsGauss q) (ht : Fits g t)
include hg

/-! ### The errors of the cubature -/

include hq in
/-- The cubature for the inner product of two functions of the same order, within the ball. -/
theorem norm_inner_cutOff_sub (hv : HasValues v f) (hw : HasValues w f')
    (h : Sampled g η m B N M M' f F) (h' : Sampled g η m B' N' L L' f' G) :
    ‖⟪cutOff g v, w⟫ - gridSum g q fun i c => conj (F i c) * G i c‖ ≤
      sea_grid_error g q η (B + B') (N + N') (M * L) (M' * L') :=
  inner_cutOff hv hw ▸ (neg_add_cancel m ▸ h.conjugate.mul h').norm_integral_sub_le hq hg

include ht

theorem sampled_tableFun :
    Sampled g 40 (sea_order t) (sea_momentum t) (sea_degrees t)
      (mode_rough g t 0) (mode_rough g t 1) (tableFun t) (gridValue g t) :=
  ht.sampled hg (by norm_num)

/-- **The leak of a field**, on the holes beyond the level `n`. Where the field's square exceeds
`flat`, we use that these holes are scarce. -/
theorem norm_localOp_high (zero : sea_order t = 0) {flat : ℝ} (pos : 0 ≤ flat) {n : ℕ}
    (high : lowProj n v = 0) :
    letI peak (i) :=
      sea_table_slip g t + ∑ l ∈ range (sea_degrees t), √(2 * l + 1) * |gridWave g t i l|
    ‖localOp (cutOff g (tableVec t)) v‖ ^ 2 ≤
      (flat + ∑ i ∈ range (sea_radii g),
          sea_layer g i * (max 0 (peak i ^ 2 - flat) *
            (1 - ∑ k ∈ range n, (k + 2).choose 2 * sea_zernike k (sea_radius g i) ^ 2)) +
        (sea_sup t ^ 2 + flat) * sea_ball_error g (2 * sea_momentum t + 2)) * ‖v‖ ^ 2 := by
  -- We subtract `flat` from the field's square, and apply the radial rule to what remains.
  let F (z : Space) : ℂ := ((‖tableFun t z‖ ^ 2 - flat) * ‖seaValue v z‖ ^ 2 : ℝ)
  have s := ht.sampled hg one_pos
  --> s : Sampled g 1 (↑(sea_order t)) (sea_momentum t) (sea_degrees t) (sea_sup t) (sea_sup t + sea_table_slip g t) (tableFun t) (gridValue g t)
  have proj := isStarProjection_cutOff g
  --> proj : IsStarProjection (cutOff g)
  have split :
      ⟪cutOff g (localOp (tableVec t) v), localOp (tableVec t) v⟫ - flat * ⟪cutOff g (𝐏 v), 𝐏 v⟫ =
        ν * ∫ z in ball 0 (sea_extent g), F z := by
    rw [inner_cutOff ((hasValues_tableVec t).times v) ((hasValues_tableVec t).times v),
      inner_cutOff (hasValues_seaValue v) (hasValues_seaValue v), mul_left_comm, ← mul_sub,
      ← integral_const_mul, ← integral_sub integrableOn_ball integrableOn_ball]
    --> ⊢ ↑ν * ∫ (a : Space) in ball 0 (sea_extent g), (starRingEnd ℂ) (seaValue v a * tableFun t a) * (seaValue v a * tableFun t a) - ↑flat * ((starRingEnd ℂ) (seaValue v a) * seaValue v a) = …
    congr! 3
    --> x✝ : Space
    --> ⊢ (starRingEnd ℂ) (seaValue v x✝ * tableFun t x✝) * (seaValue v x✝ * tableFun t x✝) - ↑flat * ((starRingEnd ℂ) (seaValue v x✝) * seaValue v x✝) = F x✝
    simp only [Complex.conj_mul']
    --> ⊢ ↑‖seaValue v x✝ * tableFun t x✝‖ ^ 2 - ↑flat * ↑‖seaValue v x✝‖ ^ 2 = F x✝
    simp [F]
    --> ⊢ (↑‖seaValue v x✝‖ * ↑‖tableFun t x✝‖) ^ 2 - ↑flat * ↑‖seaValue v x✝‖ ^ 2 = (↑‖tableFun t x✝‖ ^ 2 - ↑flat) * ↑‖seaValue v x✝‖ ^ 2
    ring
  -- The rule applies, since `F` has exponential type along each ray.
  have grows (ω : Dir) : HasExpType (sea_strip g) (2 * sea_momentum t + 2)
      ((sea_sup t ^ 2 + flat) * ‖v‖ ^ 2) fun r => F (r • ω) := by
    simpa [F] using ((s.line ω).norm_sq.sub
      ((HasExpType.const hg.strip_pos (Complex.norm_of_nonneg pos).le).mono
        (by positivity) le_rfl)).mul
      (hasExpType_seaValue hg.strip_pos v ω).norm_sq
  have rule := (Complex.re_le_norm _).trans (hg.norm_sub_le
    (Strip.average (μ := 𝕊) grows (by fun_prop)) (by positivity) (integral_dir_neg_smul F))
  --> rule : ((↑(2 / (3 * π)) * ∫ (r : ℝ) in 0..sea_extent g, ↑r ^ 2 * ∫ (x : Dir), F (r • ↑x) ∂𝕊) - ∑ i ∈ range (sea_radii g), ↑(sea_layer g i) * ∫ (x : Dir), F (sea_radius g i • ↑x) ∂𝕊).re ≤ (sea_sup t ^ 2 + flat) * ‖v‖ ^ 2 * sea_ball_error g (2 * ↑(sea_momentum t) + 2)
  rw [← integral_ball_polar (by fun_prop) hg.1.le, ← split] at rule
  --> rule : (⟪(cutOff g) ((localOp (tableVec t)) v), (localOp (tableVec t)) v⟫ - ↑flat * ⟪(cutOff g) (𝐏 v), 𝐏 v⟫ - …).re ≤ …
  simp only [Complex.sub_re, Complex.add_re, Complex.re_sum, Complex.re_ofReal_mul, ← proj.norm_sq,
    F, integral_complex_ofReal, Complex.ofReal_re, sub_sub, sub_le_iff_le_add'] at rule
  --> rule : ‖…‖ ^ 2 ≤ flat * ‖(cutOff g) (𝐏 v)‖ ^ 2 + ∑ x ∈ range (sea_radii g), sea_layer g x * ∫ (x_1 : Dir), (‖tableFun t (sea_radius g x • ↑x_1)‖ ^ 2 - flat) * ‖seaValue v (sea_radius g x • ↑x_1)‖ ^ 2 ∂𝕊 + …
  grw [localOp_cutOff, mul_apply_eq_comp, rule, proj.norm_apply_le, norm_fermiProj_apply_le le_rfl,
    mul_right_comm, add_mul (flat + _), add_mul flat, sum_mul]
  gcongr _ + ∑ _ ∈ _, ?_ + _ with i hi
  -- On each sphere of the grid, we bound both factors by their largest values.
  --> i : ℕ;  hi : i ∈ range (sea_radii g)
  --> ⊢ sea_layer g i * ∫ (x : Dir), (‖tableFun t (sea_radius g i • ↑x)‖ ^ 2 - flat) * ‖seaValue v (sea_radius g i • ↑x)‖ ^ 2 ∂𝕊 ≤ … * ‖v‖ ^ 2
  rw [mul_assoc, mul_assoc]
  --> ⊢ … ≤ sea_layer g i * (… * (… * ‖v‖ ^ 2))
  refine mul_le_mul_of_nonneg_left
    ((integral_mono integrable_dirs (integrable_const _) fun ω => ?_).trans_eq
      (integral_eq_const (.of_forall fun _ => rfl))) (hg.layer_nonneg hi)
  --> ω : Dir
  --> ⊢ (‖tableFun t (sea_radius g i • ↑ω)‖ ^ 2 - flat) * ‖seaValue v (sea_radius g i • ↑ω)‖ ^ 2 ≤ … * …
  obtain ⟨mem, φ, e⟩ := exists_direction ω
  --> mem : (↑ω).ofLp 2 ∈ Set.Icc (-1) 1;  φ : ℝ;  e : direction ((↑ω).ofLp 2) φ = ↑ω
  simp only [sea_zernike_eq (hg.radius_spec hi).1]
  --> ⊢ … ≤ max 0 ((sea_table_slip g t + …) ^ 2 - flat) * ((1 - ∑ x ∈ range n, ↑((x + 2).choose 2) * levelRadial x (sea_radius g i) ^ 2) * ‖v‖ ^ 2)
  refine mul_le_mul (le_max_of_le_right ?_) (norm_seaValue_sq_le high _ ω) (sq_nonneg _)
    (le_max_left ..)
  --> ⊢ … - flat ≤ … - flat
  gcongr
  --> ⊢ ‖tableFun t (sea_radius g i • ↑ω)‖ ≤ sea_table_slip g t + …
  grw [← e, s.turn _ φ _ mem, norm_mul, norm_cis, mul_one,
    norm_le_norm_sub_add _ (gridValue g t i _), s.near i hi _ mem, add_sub_cancel_left,
    gridValue_eq, zero, norm_sum_le]
  --> ⊢ sea_table_slip g t + ∑ i_1 ∈ range (sea_degrees t), ‖I ^ i_1 * ↑(gridWave g t i i_1) * ↑(sea_harmonic 0 i_1 ((↑ω).ofLp 2))‖ ≤ …
  gcongr with l
  --> l : ℕ;  a✝ : l ∈ range (sea_degrees t)
  --> ⊢ ‖I ^ l * ↑(gridWave g t i l) * ↑(sea_harmonic 0 l ((↑ω).ofLp 2))‖ ≤ √(2 * ↑l + 1) * |gridWave g t i l|
  simpa [mul_comm] using
    mul_le_mul_of_nonneg_left (abs_harmonic_le l.zero_le mem) (abs_nonneg (gridWave g t i l))

/-- **The norm of a table outside the ball**, from its partial waves inside. -/
theorem norm_outside_sq :
    ‖tableVec t - cutOff g (tableVec t)‖ ^ 2 ≤
      sea_norm t ^ 2 - ∑ x ∈ range (sea_degrees t - sea_order t), ∑ i ∈ range (sea_radii g),
        sea_layer g i * gridWave g t i (sea_order t + x) ^ 2 + mode_square_error g t := by
  obtain ⟨s, proj⟩ := And.intro (sampled_tableFun hg ht) (isStarProjection_cutOff g)
  -- Parseval's identity on each sphere of the grid, with the error of the computed values.
  --> s : Sampled g 40 (↑(sea_order t)) (sea_momentum t) (sea_degrees t) (mode_rough g t 0) (mode_rough g t 1) (tableFun t) (gridValue g t)
  --> proj : IsStarProjection (cutOff g)
  have sphere (i) (hi : i ∈ range (sea_radii g)) :
      ∑ x ∈ range (sea_degrees t - sea_order t),
          ‖I ^ (sea_order t + x) * gridWave g t i (sea_order t + x)‖ ^ 2 ≤
        ∫ ω, ‖tableFun t (sea_radius g i • ω)‖ ^ 2 + (mode_rough g t 1 ^ 2 - sea_sup t ^ 2) ∂𝕊 := by
    rw [← integral_norm_sum_sq (sea_order t)]
    --> ⊢ ∫ (ω : Dir), ‖∑ x ∈ range (sea_degrees t - sea_order t), … * sphY (sea_order t + x) ↑(sea_order t) ↑ω‖ ^ 2 ∂𝕊 ≤ …
    refine integral_mono integrable_dirs integrable_dirs fun ω => ?_
    --> ω : Dir
    --> ⊢ ‖∑ x ∈ range (sea_degrees t - sea_order t), I ^ (sea_order t + x) * ↑(gridWave g t i (sea_order t + x)) * sphY (sea_order t + x) ↑(sea_order t) ↑ω‖ ^ 2 ≤ ‖tableFun t (sea_radius g i • ↑ω)‖ ^ 2 + (mode_rough g t 1 ^ 2 - sea_sup t ^ 2)
    obtain ⟨mem, φ, e⟩ := exists_direction ω
    --> mem : (↑ω).ofLp 2 ∈ Set.Icc (-1) 1;  φ : ℝ;  e : direction ((↑ω).ofLp 2) φ = ↑ω
    have near : _ ≤ _ - sea_sup t := s.near i hi _ mem
    --> near : ‖tableFun t (sea_radius g i • direction ((↑ω).ofLp 2) 0) - gridValue g t i ((↑ω).ofLp 2)‖ ≤ mode_rough g t 1 - sea_sup t
    beta_reduce; rw [← e]
    --> ⊢ ‖∑ x ∈ range (sea_degrees t - sea_order t), … * sphY (sea_order t + x) (↑(sea_order t)) (direction ((↑ω).ofLp 2) φ)‖ ^ 2 ≤ ‖tableFun t (sea_radius g i • direction ((↑ω).ofLp 2) φ)‖ ^ 2 + …
    simp only [s.turn _ φ _ mem, sphY_direction mem, ← mul_assoc, ← sum_mul, Int.natAbs_natCast,
      ← gridValue_from, norm_mul, norm_cis, mul_one]
    --> ⊢ ‖gridValue g t i ((↑ω).ofLp 2)‖ ^ 2 ≤ ‖tableFun t (sea_radius g i • direction ((↑ω).ofLp 2) 0)‖ ^ 2 + …
    grw [norm_le_insert (tableFun t _), near]
    --> ⊢ (… + (mode_rough g t 1 - sea_sup t)) ^ 2 ≤ ‖tableFun t (sea_radius g i • direction ((↑ω).ofLp 2) 0)‖ ^ 2 + …
    nlinarith only [(norm_nonneg _).trans near,
      norm_tableFun_le t (sea_radius g i • direction (ω.1 2) 0)]
  -- The radial rule then bounds the norm inside the ball from below.
  have rule := hg.norm_sub_le (Strip.average (μ := 𝕊) (fun ω => (s.line ω).norm_sq) (by fun_prop))
    (by positivity) (integral_dir_neg_smul fun z => ((‖tableFun t z‖ ^ 2 : ℝ) : ℂ))
  --> rule : ‖(↑(2 / (3 * π)) * ∫ (r : ℝ) in 0..sea_extent g, ↑r ^ 2 * ∫ (x : Dir), ↑(‖tableFun t (r • ↑x)‖ ^ 2) ∂𝕊) - ∑ i ∈ range (sea_radii g), ↑(sea_layer g i) * ∫ (x : Dir), ↑(‖tableFun t (sea_radius g i • ↑x)‖ ^ 2) ∂𝕊‖ ≤ mode_rough g t 0 ^ 2 * sea_ball_error g (2 * ↑(sea_momentum t))
  rw [← integral_ball_polar (f := fun z => (‖tableFun t z‖ ^ 2 : ℝ)) (by fun_prop) hg.1.le] at rule
  --> rule : ‖(↑ν * ∫ (z : Space) in ball 0 (sea_extent g), ↑(‖tableFun t z‖ ^ 2)) - …‖ ≤ …
  replace rule := neg_le_of_abs_le ((Complex.abs_re_le_norm _).trans rule)
  --> rule : -(mode_rough g t 0 ^ 2 * …) ≤ ((↑ν * ∫ (z : Space) in ball 0 (sea_extent g), ↑(‖tableFun t z‖ ^ 2)) - ∑ i ∈ range (sea_radii g), ↑(sea_layer g i) * ∫ (x : Dir), ↑(‖tableFun t (sea_radius g i • ↑x)‖ ^ 2) ∂𝕊).re
  have total := sum_le_sum fun i hi => mul_le_mul_of_nonneg_left
    ((sphere i hi).trans_eq (integral_add integrable_dirs integrable_dirs)) (hg.layer_nonneg hi)
  --> total : ∑ i ∈ range (sea_radii g), sea_layer g i * ∑ x ∈ range (sea_degrees t - sea_order t), ‖I ^ (sea_order t + x) * ↑(gridWave g t i (sea_order t + x))‖ ^ 2 ≤ ∑ i ∈ range (sea_radii g), sea_layer g i * (∫ (a : Dir), ‖tableFun t (sea_radius g i • ↑a)‖ ^ 2 ∂𝕊 + ∫ (a : Dir), mode_rough g t 1 ^ 2 - sea_sup t ^ 2 ∂𝕊)
  rw [proj.norm_sub_sq, norm_tableVec, proj.norm_sq,
    inner_cutOff (hasValues_tableVec t) (hasValues_tableVec t), sum_comm]
  --> ⊢ sea_norm t ^ 2 - (↑ν * ∫ (z : Space) in ball 0 (sea_extent g), (starRingEnd ℂ) (tableFun t z) * tableFun t z).re ≤ sea_norm t ^ 2 - ∑ y ∈ range (sea_radii g), ∑ x ∈ range (sea_degrees t - sea_order t), sea_layer g y * gridWave g t y (sea_order t + x) ^ 2 + mode_square_error g t
  simp only [Complex.conj_mul', ← Complex.ofReal_pow, integral_complex_ofReal] at rule ⊢
  --> rule : … ≤ (↑ν * ↑(∫ (x : Space) in ball 0 (sea_extent g), ‖tableFun t x‖ ^ 2) - ∑ x ∈ range (sea_radii g), ↑(sea_layer g x) * ↑(∫ (x_1 : Dir), ‖tableFun t (sea_radius g x • ↑x_1)‖ ^ 2 ∂𝕊)).re
  --> ⊢ sea_norm t ^ 2 - (↑ν * ↑(∫ (x : Space) in ball 0 (sea_extent g), ‖tableFun t x‖ ^ 2)).re ≤ …
  simp [mode_square_error, mode_rough, sea_volume, mul_add, sum_add_distrib, ← sum_mul,
    ← mul_sum] at rule total ⊢
  --> rule : ∑ x ∈ range (sea_radii g), sea_layer g x * ∫ (x_1 : Dir), … ∂𝕊 ≤ (ν * ∫ (x : Space) in ball 0 (sea_extent g), ‖tableFun t x‖ ^ 2) + sea_sup t ^ 2 * sea_ball_error g (2 * ↑(sea_momentum t))
  --> total : ∑ x ∈ range (sea_radii g), sea_layer g x * ∑ x_1 ∈ range (sea_degrees t - sea_order t), gridWave g t x (sea_order t + x_1) ^ 2 ≤ ∑ x ∈ range (sea_radii g), sea_layer g x * ∫ (a : Dir), ‖tableFun t (sea_radius g x • ↑a)‖ ^ 2 ∂𝕊 + (∑ i ∈ range (sea_radii g), sea_layer g i) * ((sea_sup t + sea_table_slip g t) ^ 2 - sea_sup t ^ 2)
  --> ⊢ sea_norm t ^ 2 ≤ sea_norm t ^ 2 - ∑ x ∈ range (sea_radii g), sea_layer g x * ∑ i ∈ range (sea_degrees t - sea_order t), gridWave g t x (sea_order t + i) ^ 2 + (sea_sup t ^ 2 * sea_ball_error g (2 * ↑(sea_momentum t)) + (∑ i ∈ range (sea_radii g), sea_layer g i) * ((sea_sup t + sea_table_slip g t) ^ 2 - sea_sup t ^ 2)) + ν * ∫ (x : Space) in ball 0 (sea_extent g), ‖tableFun t x‖ ^ 2
  linarith

variable (hu : Fits g u) (ho : Fits g o) (zero : sea_order t = 0) (same : sea_order o = sea_order u)
include hq hu ho zero same

/-- **The distance of table `o` from a product**, inside the ball. -/
theorem norm_misfit_sq :
    letI F (i c) := conj (gridValue g t i c) * gridValue g u i c - gridValue g o i c
    ‖cutOff g (mulOp (tableFun u) (bar (tableVec t)) - tableVec o)‖ ^ 2 ≤
      gridSum g q (fun i c => conj (F i c) * F i c) +
        mode_misfit_error g q t (mode_rough g t 1) u o := by
  have is := (((hasValues_tableVec t).conjugate.mul (memLp_tableFun u)).congr
    fun _ => mul_comm ..).sub (hasValues_tableVec o)
  --> is : HasValues ((mulOp (tableFun u)) (bar (tableVec t)) - tableVec o) fun z => (starRingEnd ℂ) (tableFun t z) * tableFun u z - tableFun o z
  have misfit := (((sampled_tableFun hg ht).conjugate.mul (sampled_tableFun hg hu)).mono
    (by omega) le_rfl le_rfl rfl rfl).add
    ((sampled_tableFun hg ho).shrink (a := -1) (by simp))
  simp only [Complex.ofReal_neg, Complex.ofReal_one, neg_one_mul, ← sub_eq_add_neg] at misfit
  --> misfit : Sampled g 40 (↑(sea_order o)) (max (sea_momentum t + sea_momentum u) (sea_momentum o)) (max (sea_degrees t + sea_degrees u) (sea_degrees o)) (mode_rough g t 0 * mode_rough g u 0 + mode_rough g o 0) (mode_rough g t 1 * mode_rough g u 1 + mode_rough g o 1) (fun z => (starRingEnd ℂ) (tableFun t z) * tableFun u z - tableFun o z) fun i b => (starRingEnd ℂ) (gridValue g t i b) * gridValue g u i b - gridValue g o i b
  simpa only [← two_mul, ← sq, ← (isStarProjection_cutOff g).norm_sq] using!
    (re_bounds (norm_inner_cutOff_sub hg hq is is misfit misfit)).2

/-- **A coefficient in the sea**, of a conjugate field times a combination of two tables. -/
theorem norm_coefficient_sub {a : ℝ} (ha : |a| ≤ 1) (hm : sea_order u ≤ l) (hl : l ≤ N) :
    ‖⟪basis 0 l j (sea_order u),
          star (localOp (cutOff g (tableVec t))) (tableVec u + (a : ℂ) • tableVec o)⟫ -
        gridSum g q fun i c => conj (gridOrbital g (sea_order u) l j i c) *
          (conj (gridValue g t i c) * (gridValue g u i c + a * gridValue g o i c))‖ ≤
      mode_test_error g q t (mode_rough g t 1) u o N := by
  have test := ((sampled_basis (j := j) hg (by norm_num) hm).mono rfl le_rfl hl rfl rfl).mul
    (sampled_tableFun hg ht)
  --> test : Sampled g 40 (↑(sea_order u) + ↑(sea_order t)) (1 + sea_momentum t) (N + sea_degrees t) (1 * mode_rough g t 0) (1 * mode_rough g t 1) (fun z => seaValue (basis 0 l j ↑(sea_order u)) z * tableFun t z) fun i b => gridOrbital g (sea_order u) l j i b * gridValue g t i b
  simp only [zero, Nat.cast_zero, add_zero, one_mul] at test
  --> test : Sampled g 40 (↑(sea_order u)) (1 + sea_momentum t) (N + sea_degrees t) (mode_rough g t 0) (mode_rough g t 1) … …
  rw [inner_star_apply, localOp_cutOff]
  --> ⊢ ‖⟪(cutOff g * localOp (tableVec t)) (basis 0 l j ↑(sea_order u)), tableVec u + ↑a • tableVec o⟫ - …‖ ≤ …
  simpa only [map_mul, mul_assoc] using! norm_inner_cutOff_sub hg hq
    ((hasValues_tableVec t).times _) ((hasValues_tableVec u).add ((hasValues_tableVec o).smul a))
    test ((sampled_tableFun hg hu).add (same ▸ (sampled_tableFun hg ho).shrink ha))

end Jellium.Sharp.Modes

end

end Jellium.Upper.Sharp.Modes.Ball

section Jellium.Upper.Sharp.Modes.Interface

/-!
# What the nodes need to know about the modes of one dipole

A dipole lifts the holes near it into a few hundred particle states, its *modes*. It has one family
of them in each sea.

They give a low-rank form of its amplitude, `Z ≈ ∑ |χ⟩ ⟨Z* χ|`, as singular vectors would. The modes
are grouped into *bands*, and a node uses as many bands as it needs. `HasModes` lists what it may
assume.

The rest of this folder proves that, in three parts. `Ball`, `Value`, `Job`, `Family`, `Veil`,
`Echo`, `Role` and `Place` bound the errors of the tables. `Remainder`, `Matrix`, `Rounded` and
`Norm` prove Bessel's inequality with strengths. `Spot`, `Guest`, `Cell` and `Corner` bound the
tails. The result is `ModeChecks.hasModes`.
-/

open Finset Real Numerics Jellium.Math Jellium.Kick Jellium.Dipoles Jellium.Sharp.Sea
open scoped ComplexInnerProductSpace

noncomputable section

namespace Jellium.Sharp

/-- The amplitude `Z` of family `f = 2 a + s`, which belongs to shell `a` in sea `s`. -/
def familyOp (f : ℕ) : Op := amplitude 1 (shellKick (f % 2) (f / 2))

/-- The places of the modes in band `b`. Mode `j` has the places `2 j` and `2 j + 1`, for the two
signs of its order. -/
def band (b : ℕ) : Finset ℕ := Ico (2 * mode_cut b) (2 * mode_cut (b + 1))

/-- The functions that belong to a mode `χ`: its hole (0), itself (1), what the inverse kick adds to
it (2) and to its hole within the sea (3), its *echo* (4), and its *feed* (5), which doesn't feel a
constant field. -/
def receiver (f role : ℕ) (χ : Orbital) : Orbital :=
  let undo := star (mulOp (shellKick (f % 2) (f / 2)))
  let R := star (familyOp f) χ
  let h := hole (f / 2) (-1)
  match role with
  | roleHole => R
  | roleMode => χ
  | roleKickedMode => undo χ - χ
  | roleKickedHole => 𝐏 (undo R) - R
  | roleEcho => localOp χ (hole (f / 2) 1)
  | _ => localOp (undo R - (⟪h, undo R⟫ / ⟪h, h⟫) • h) (bar h)

/-- The table for place `i`. The first four roles are orbitals, and the last two are fields. -/
def modeTab (f role i : ℕ) : Orbital :=
  let j := i / 2
  if mode_order f j < i % 2 then 0 else
    ∑ s ∈ range (mode_sheets f role j), ∑ l ∈ Ico (mode_order f j) (mode_degrees f role j),
      ∑ n ∈ range (mode_terms f role j s l),
      LeadingOrder.centre (mode_word (mode_row f role j s l + n)) •
        basis (role / 4 + 2 * s) l n ((-1) ^ i * mode_order f j)

/-- The size with which a vector meets the errors of a role. Those of echoes and feeds are only
small in a ball. -/
def heft (role : ℕ) (v : Orbital) : ℝ :=
  ‖v‖ + if role / 2 = 2 then 1e9 * ‖v - Modes.cutOff mode_echo_grid v‖ else 0

/-- In fixed point, `y` has about this distance from the origin, and this polar angle. -/
def LiesAt (y : Space) (radius angle : ℕ) : Prop :=
  angle ≤ 2 ^ 31 ∧ ∃ φ, ‖y - polarRotation (π * angle / 2 ^ 31) φ (onAxis (radius / 2 ^ 24))‖ ≤ 1e-5

/-- The numbers of family `f` describe the modes `χ`. -/
structure HasModes (f : ℕ) (χ : ℕ → Orbital) : Prop extends IsModes χ where
  particle (i : ℕ) : 𝐏 (χ i) = 0
  /-- A mode of order 0 has no mirror image. -/
  image (j : ℕ) : ‖χ (2 * j + 1)‖ = if mode_order f j = 0 then 0 else ‖χ (2 * j)‖
  /-- The matrix of a band's errors has a small operator norm. -/
  near : ∀ role < 6, ∀ b < mode_role_bands f role, ∀ v, ∀ size ≥ heft role v,
    rss (band b) (fun i => ⟪receiver f role (χ i) - modeTab f role i, v⟫) ≤
      mode_error f role b * size
  /-- The kick lies almost wholly in the ball of any dipole nearby. -/
  inside (role : ℕ) (g : RigidMotion) :
    letI v := kickVec (shellKick (f % 2) (f / 2))
    ‖g 0‖ ≤ 48 → heft role (transport g v) ≤ ‖v‖ + 1e-3
  strong : ∀ j ≤ mode_cut (mode_bands f), 0 < mode_strength f j
  /-- Bessel's inequality, with a strength for each mode and one for the rest. -/
  bessel (v : Orbital) :
    letI n := mode_cut (mode_bands f)
    ∑ i ∈ range (2 * n), (‖⟪χ i, familyOp f v⟫‖ / mode_strength f (i / 2)) ^ 2 +
      (‖projBeyond χ (2 * n) (familyOp f v)‖ / mode_strength f n) ^ 2 ≤ ‖v‖ ^ 2
  /-- What the first bands miss of the conjugate upper hole of another dipole. This depends on the
  places of a few *beads* on its axis. -/
  tail : ∀ b ≤ mode_bands f, ∀ guest < mode_shells, ∀ (g : RigidMotion) (radius angle : ℕ → ℕ),
    (∀ s < mode_beads guest, LiesAt (g (onAxis (mode_height guest s))) (radius s) (angle s)) →
    ‖projBeyond χ (2 * mode_cut b) (familyOp f (transport g (bar (hole guest 1))))‖ ≤
      (mode_extra f guest b +
        ∑ s ∈ range (mode_beads guest), mode_tail f b guest s (radius s) (angle s) : ℕ) / 2 ^ 32

end Jellium.Sharp

end

end Jellium.Upper.Sharp.Modes.Interface

section Jellium.Upper.Sharp.Modes.Value

/-!
# The values of tables as words

We multiply each value on a grid by the root of its weight. An integral is then a plain dot product,
and all numbers are at most about 1, which suits fixed point. We also take out a power of `i`, so
that the first degree of any order gives a real part.

These are the steps of a task in `Tasks.py`, with the words of `Sea/Dots.py`. The main statements
are `gridSum_eq`, `isSigned_wave` and `isSigned_times`.
-/

open Real Finset Numerics Jellium.Math Jellium.Sharp.Sea
open Complex (I)
open scoped Shortcuts ComplexConjugate

noncomputable section

namespace Jellium.Sharp.Modes

/-- The real part, or the imaginary one. -/
def partOf (part : ℕ) (z : ℂ) : ℝ := if part = 0 then z.re else z.im

/-- What the words stand for, at the node `b` of sphere `i`, for values `F` of the order `m`. -/
def weighted (g q m : ℕ) (F : ℕ → ℝ → ℂ) (i b : ℕ) : ℂ :=
  (√(sea_layer g i) * √(sea_rule_weight q b) : ℝ) * (F i (sea_rule_node q b) / I ^ m)

variable {g q m t s l i j b x part : ℕ} {ρ : ℝ} {z : ℂ} {F G : ℕ → ℝ → ℂ}

theorem partOf_sub (w : ℂ) : partOf part (z - w) = partOf part z - partOf part w := by
  unfold partOf; /-> ⊢ (if part = 0 then (z - w).re else (z - w).im) = (if part = 0 then z.re else z.im) - if part = 0 then w.re else w.im -/ split_ifs <;> rfl

theorem re_conj_mul_self : (conj z * z).re = partOf 0 z ^ 2 + partOf 1 z ^ 2 := by simp [partOf, sq]

theorem weighted_sub :
    weighted g q m (fun i c => F i c - G i c) i b =
      weighted g q m F i b - weighted g q m G i b := by unfold weighted; /-> ⊢ ↑(√(sea_layer g i) * √(sea_rule_weight q b)) * ((fun i c => F i c - G i c) i (sea_rule_node q b) / I ^ m) = ↑(√(sea_layer g i) * √(sea_rule_weight q b)) * (F i (sea_rule_node q b) / I ^ m) - ↑(√(sea_layer g i) * √(sea_rule_weight q b)) * (G i (sea_rule_node q b) / I ^ m) -/ ring

theorem weighted_mul :
    weighted g q m (fun i c => F i c * G i c) i b =
      F i (sea_rule_node q b) * weighted g q m G i b := by unfold weighted; /-> ⊢ ↑(√(sea_layer g i) * √(sea_rule_weight q b)) * ((fun i c => F i c * G i c) i (sea_rule_node q b) / I ^ m) = F i (sea_rule_node q b) * (↑(√(sea_layer g i) * √(sea_rule_weight q b)) * (G i (sea_rule_node q b) / I ^ m)) -/ ring

/-- An even power of `i` tests a real part, and an odd one an imaginary part. -/
theorem re_conj_I_pow : (conj (I ^ x) * z).re = (-1) ^ (x / 2) * partOf (x % 2) z := by
  rw [I_pow_eq, show ∀ k : ℕ, (-1 : ℂ) ^ k = ((-1) ^ k : ℝ) by simp]
  --> ⊢ ((starRingEnd ℂ) (↑((-1) ^ (x / 2)) * if x % 2 = 0 then 1 else I) * z).re = (-1) ^ (x / 2) * partOf (x % 2) z
  rcases x.mod_two_eq_zero_or_one with e | e <;> simp [e, partOf, -Complex.ofReal_pow]

/-- The cubature of an inner product is the dot product of the weighted values. -/
theorem gridSum_eq (hg : IsGrid g) (hq : IsGauss q) (m : ℕ) :
    (gridSum g q fun i c => conj (F i c) * G i c) =
      ∑ i ∈ range (sea_radii g), ∑ b ∈ range (sea_rule_size q),
        (conj (weighted g q m F i b) * weighted g q m G i b).re := by
  simp only [gridSum, mul_sum]
  --> ⊢ ∑ x ∈ range (sea_radii g), ∑ i ∈ range (sea_rule_size q), sea_layer g x * (sea_rule_weight q i * ((starRingEnd ℂ) (F x (sea_rule_node q i)) * G x (sea_rule_node q i)).re) = …
  congr! 2 with i hi b hb
  --> i : ℕ;  hi : i ∈ range (sea_radii g);  b : ℕ;  hb : b ∈ range (sea_rule_size q)
  --> ⊢ sea_layer g i * (sea_rule_weight q b * ((starRingEnd ℂ) (F i (sea_rule_node q b)) * G i (sea_rule_node q b)).re) = …
  rw [weighted, weighted, map_mul, map_div₀, mul_mul_mul_comm, div_mul_div_comm,
    Complex.conj_mul' (I ^ m), Complex.conj_ofReal, ← Complex.ofReal_mul, mul_mul_mul_comm,
    mul_self_sqrt (hg.layer_nonneg hi), mul_self_sqrt (hq.weight_pos hb).le]
  --> ⊢ … = (↑(sea_layer g i * sea_rule_weight q b) * ((starRingEnd ℂ) (F i (sea_rule_node q b)) * G i (sea_rule_node q b) / ↑‖I ^ m‖ ^ 2)).re
  simp [mul_assoc]

/-- The two parts of a table, from its partial waves. -/
theorem partOf_table (order : sea_order t = m) (lt : part < 2) :
    partOf part (weighted g q m (gridValue g t) i b) =
      ∑ h ∈ range ((sea_degrees t - m + 1 - part) / 2),
        letI x := 2 * h + part
        √(sea_layer g i) * gridWave g t i (m + x) * mode_weighted q m b x := by
  rw [sum_parity lt _ fun x => √_ * gridWave g t i (m + x) * mode_weighted q m b x, weighted,
    gridValue_from, order, sum_div, mul_sum, partOf, Complex.re_sum, Complex.im_sum,
    ← sum_ite_irrel]
  refine sum_congr rfl fun x _ => ?_
  --> x : ℕ;  x✝ : x ∈ range (sea_degrees t - m)
  --> ⊢ (if part = 0 then (↑(√(sea_layer g i) * √(sea_rule_weight q b)) * (I ^ (m + x) * ↑(gridWave g t i (m + x)) * ↑(sea_harmonic m (m + x) (sea_rule_node q b)) / I ^ m)).re else (↑(√(sea_layer g i) * √(sea_rule_weight q b)) * (I ^ (m + x) * ↑(gridWave g t i (m + x)) * ↑(sea_harmonic m (m + x) (sea_rule_node q b)) / I ^ m)).im) = if x % 2 = part then √(sea_layer g i) * gridWave g t i (m + x) * mode_weighted q m b x else 0
  rw [pow_add, mul_assoc, mul_assoc, mul_div_cancel_left₀ _ (by simp), I_pow_eq,
    show ∀ k : ℕ, (-1 : ℂ) ^ k = ((-1) ^ k : ℝ) by simp]
  --> ⊢ (if part = 0 then (… * ((↑((-1) ^ (x / 2)) * if x % 2 = 0 then 1 else I) * (↑(gridWave g t i (m + x)) * …))).re else (… * ((↑((-1) ^ (x / 2)) * if x % 2 = 0 then 1 else I) * (↑(gridWave g t i (m + x)) * …))).im) = …
  rcases x.mod_two_eq_zero_or_one with e | e <;> interval_cases part <;>
    simp [e, mode_weighted, mode_harmonic, -Complex.ofReal_pow] <;> ring

/-- An orbital of the sea tests only one part of a value. -/
theorem re_conj_orbital :
    (conj (weighted g q m (gridOrbital g m (m + x) j) i b) * z).re =
      (-1) ^ j * (partOf (x % 2) z * mode_weighted q m b x *
        (√(sea_layer g i) * sea_zernike (m + x + 2 * j) (sea_radius g i))) := by
  rw [weighted, gridOrbital, add_assoc, pow_add, mul_assoc, mul_assoc,
    mul_div_cancel_left₀ _ (by simp), mul_comm (I ^ _)]
  --> ⊢ ((starRingEnd ℂ) (↑(√(sea_layer g i) * √(sea_rule_weight q b)) * (↑(sea_zernike (m + (x + 2 * j)) (sea_radius g i)) * ↑(sea_harmonic m (m + x) (sea_rule_node q b)) * I ^ (x + 2 * j))) * z).re = (-1) ^ j * (… * (√(sea_layer g i) * sea_zernike (m + (x + 2 * j)) (sea_radius g i)))
  simp only [map_mul, Complex.conj_ofReal, mul_assoc, Complex.re_ofReal_mul, re_conj_I_pow,
    Nat.add_mul_div_left _ _ two_pos, Nat.add_mul_mod_self_left, mode_weighted, mode_harmonic]
  --> ⊢ √(sea_layer g i) * (√(sea_rule_weight q b) * (… * (sea_harmonic m (m + x) (sea_rule_node q b) * ((-1) ^ (x / 2 + j) * partOf (x % 2) z)))) = (-1) ^ j * (partOf (x % 2) z * (√(sea_rule_weight q b) * ((-1) ^ (x / 2) * (sea_harmonic m (m + x) (sea_rule_node q b) * (√(sea_layer g i) * sea_zernike (m + (x + 2 * j)) (sea_radius g i))))))
  ring

/-! ### Words -/

/-- A coefficient is an exact word, but for its sign bit. -/
theorem isSigned_code (grain : mode_grain t = (2 ^ 58 : ℕ) * sea_unit t)
    (hj : j ∈ range (sea_terms t s l)) :
    IsSigned (mode_signed (mode_grain t) (sea_row_start (sea_row t s l) + j)) (sea_coeff t s l j)
      (512 * |sea_coeff t s l j| + 1) := by
  refine ⟨le_add_of_nonneg_of_le (by positivity) ?_, by simp⟩
  --> ⊢ |sea_integer … - 2 ^ 58 * sea_coeff t s l j| ≤ 1
  have even : mode_grain t % 2 = 0 := by unfold mode_grain; /-> ⊢ 16 * sea_digits 58 (2 ^ 57) 0 (↑(2 ^ 54) * sea_unit t + 0.5) % 2 = 0 -/ omega
  simp only [sea_coeff, mem_range.1 hj, ite_true, mode_signed]
  --> ⊢ |sea_integer ((sea_code (sea_row_start (sea_row t s l) + j) + 1) / 2 * mode_grain t + sea_code (sea_row_start (sea_row t s l) + j) % 2) - 2 ^ 58 * (sea_unit t * sea_decode (sea_code (sea_row_start (sea_row t s l) + j)))| ≤ 1
  generalize sea_code _ = code
  --> code : ℕ
  --> ⊢ |sea_integer ((code + 1) / 2 * mode_grain t + code % 2) - 2 ^ 58 * (sea_unit t * sea_decode code)| ≤ 1
  rw [sea_decode, sea_integer, Nat.add_mod, Nat.mul_mod, even,
    show (code + 1) / 2 = code / 2 + code % 2 by omega]
  --> ⊢ |(if ((code / 2 + code % 2) % 2 * 0 % 2 + code % 2 % 2) % 2 = 0 then ↑((code / 2 + code % 2) * mode_grain t + code % 2) else -↑((code / 2 + code % 2) * mode_grain t + code % 2)) - 2 ^ 58 * (sea_unit t * if code % 2 = 0 then ↑(code / 2) else -↑(code / 2 + 1))| ≤ 1
  rcases code.mod_two_eq_zero_or_one with e | e <;> simp [e, grain] <;> ring_nf <;> simp

/-- **A partial wave**, from wide words for the radial functions. -/
theorem isSigned_wave {radial : ℕ → ℕ} (grain : mode_grain t = (2 ^ 58 : ℕ) * sea_unit t)
    (wide : ∀ s, ∀ j ∈ range (sea_terms t s l),
      letI slot := sea_first_slot g 0 (sea_panel t s) l + j
      IsWide (radial slot) (ρ * slotRadial g i slot) (2 ^ 5)) :
    letI total (F : ℕ → ℕ → ℕ) := ∑ s ∈ range (sea_sheets t), ∑ j ∈ range (mode_layout g t s l 0),
      F (mode_signed (mode_grain t) (mode_layout g t s l 1 + j)) (mode_layout g t s l 2 + j)
    IsSigned (sea_dot (total (sea_term · <| radial ·)) (total fun x _ => x))
      (ρ * gridWave g t i l) (mode_blur t l) := by
  simp only [gridWave_eq, mul_sum, mode_layout, zero_mul, ite_true]
  refine (IsDot.sum fun s _ => .sum fun j hj => ?_).isSigned
  --> s : ℕ;  x✝ : s ∈ range (sea_sheets t);  j : ℕ;  hj : j ∈ range (sea_terms t s l)  ⊢ (long)
  simp only [mul_eq_zero, (mem_range.1 hj).ne_zero]
  exact IsClose.mono ((isSigned_code grain hj).term (wide s j hj) (wide s j hj).2.1)
    (mul_left_comm ..) (by linarith [abs_nonneg (sea_coeff t s l j)])

/-- **One part of a product** with the conjugate of a factor, which we have divided by `n`. -/
theorem isSigned_times {x y : ℕ → ℕ} {f e : ℕ → ℝ} {n : ℕ} (pos : 0 < n)
    (wide : ∀ c < 2, IsWide (y c) (f c / n) 1) (h : ∀ c < 2, IsSigned (x c) (partOf c z) (e c))
    (lt : part < 2) :
    letI other := x (1 - part) + part
    IsSigned (sea_dot (n * (sea_term (x part) (y 0) + sea_term other (y 1))) (n * (x part + other)))
      (partOf part (conj ⟨f 0, f 1⟩ * z)) (n * (1.02 * (e 0 + e 1) + 12)) := by
  obtain ⟨re, im⟩ := And.intro (wide 0 two_pos) (wide 1 one_lt_two)
  --> re : IsWide (y 0) (f 0 / ↑n) 1;  im : IsWide (y 1) (f 1 / ↑n) 1
  refine ((((h part lt).term re re.2.1).add
    (((h _ (by omega)).flip lt).term im im.2.1)).mul n).isSigned.mono ?_ ?_
  --> ⊢ ↑n * (partOf part z * (f 0 / ↑n) + (-1) ^ part * partOf (1 - part) z * (f 1 / ↑n)) = partOf part …
  · interval_cases part <;> simp [partOf, field]
  --> ⊢ ↑n * (e part * (1 + 1 / 60) + 4 + ((e (1 - part) + 1) * (1 + 1 / 60) + 4)) + 2 ≤ ↑n * (1.02 * (e 0 + e 1) + 12)
  · have one : (1 : ℝ) ≤ n := mod_cast pos
    have := add_nonneg (h 0 two_pos).nonneg (h 1 one_lt_two).nonneg
    --> this : 0 ≤ e 0 + e 1
    interval_cases part <;> nlinarith only [one, this]

/-- The distance of an integral `z` from a number `c`, if we have a word for its cubature. -/
theorem norm_sub_le_of_signed {a c d e : ℝ} (j : ℕ) (near : ‖z - ρ‖ ≤ d) (h : IsSigned x a e)
    (eq : ρ = (-1) ^ j * a) :
    ‖z - c‖ ≤ d + e / (2 ^ 58 : ℕ) + |(-1) ^ j * sea_integer x / (2 ^ 58 : ℕ) - c| := by
  have := eq ▸ (h.mul ((-1) ^ j)).1
  --> this : |(-1) ^ j * sea_integer x - 2 ^ 58 * ρ| ≤ |(-1) ^ j| * e
  grw [norm_sub_le_norm_sub_add_norm_sub z ρ, near, ← Complex.ofReal_sub, Complex.norm_real]
  --> ⊢ d + ‖ρ - c‖ ≤ d + e / ↑(2 ^ 58) + |(-1) ^ j * sea_integer x / ↑(2 ^ 58) - c|
  generalize _ * sea_integer x = y at *
  --> y : ℝ;  this : |y - 2 ^ 58 * ρ| ≤ |(-1) ^ j| * e
  --> ⊢ d + ‖ρ - c‖ ≤ d + e / ↑(2 ^ 58) + |y / ↑(2 ^ 58) - c|
  norm_num at this ⊢; clear * - this; /-> this : |y - 288230376151711744 * ρ| ≤ e  ⊢ d + |ρ - c| ≤ d + e / 288230376151711744 + |y / 288230376151711744 - c| -/ grind

/-- The norm of a table outside the ball, from the words for its partial waves. -/
theorem outside_le {wave : ℕ → ℕ → ℕ} (hg : IsGrid g) (fits : Fits g t) (order : sea_order t = m)
    (h : ∀ x < sea_degrees t - m, ∀ i ∈ range (sea_radii g),
      IsSigned (wave x i) (√(sea_layer g i) * gridWave g t i (m + x)) (mode_blur t (m + x))) :
    letI total (F : ℕ → ℕ) (x) : ℕ := ∑ i ∈ range (sea_radii g), F (wave x i)
    ‖tableVec t - cutOff g (tableVec t)‖ ^ 2 ≤
      sea_norm t ^ 2 - (∑ x ∈ range (sea_degrees t - m),
        ((2 ^ 54 : ℕ) * total (fun w => sea_high (4 * w) w) x -
          2 * mode_blur t (m + x) * total id x)) / 2 ^ 116 + mode_square_error g t := by
  grw [norm_outside_sq hg fits, order]
  --> ⊢ sea_norm t ^ 2 - ∑ x ∈ range (sea_degrees t - m), ∑ i ∈ range (sea_radii g), sea_layer g i * gridWave g t i (m + x) ^ 2 + mode_square_error g t ≤ …
  simp only [Nat.cast_sum, mul_sum, ← sum_sub_distrib, sum_div]
  --> ⊢ … ≤ sea_norm t ^ 2 - ∑ x ∈ range (sea_degrees t - m), ∑ i ∈ range (sea_radii g), (↑(2 ^ 54) * ↑(sea_high (4 * wave x i) (wave x i)) - 2 * mode_blur t (m + x) * ↑(id (wave x i))) / 2 ^ 116 + mode_square_error g t
  gcongr with x hx i hi
  --> x : ℕ;  hx : x ∈ range (sea_degrees t - m);  i : ℕ;  hi : i ∈ range (sea_radii g)
  --> ⊢ … ≤ sea_layer g i * gridWave g t i (m + x) ^ 2
  have := (h x (mem_range.1 hx) i hi).le_sq
  --> this : 2 ^ 54 * ↑(sea_high (4 * wave x i) (wave x i)) - 2 * mode_blur t (m + x) * ↑(wave x i) ≤ 2 ^ 116 * (√(sea_layer g i) * gridWave g t i (m + x)) ^ 2
  rw [mul_pow, sq_sqrt (hg.layer_nonneg hi)] at this
  --> this : … ≤ 2 ^ 116 * (sea_layer g i * gridWave g t i (m + x) ^ 2)
  push_cast [id]; /-> ⊢ (18014398509481984 * … - 2 * mode_blur t (m + x) * ↑(wave x i)) / 2 ^ 116 ≤ … -/ linarith

end Jellium.Sharp.Modes

end

end Jellium.Upper.Sharp.Modes.Value

section Jellium.Upper.Sharp.Modes.Job

/-!
# What a job confirms

A job multiplies some tables by the same factor, in a ball. Here we read the checker's scope, and
take all tables at face value.

`IsJob` and `IsTask` say what the numbers of `Jobs.py` mean. `TaskChecks.isJob` proves them from the
test in `Tasks.py`.
-/

open Real Finset Numerics Jellium.Math Jellium.Kick Jellium.Dipoles Jellium.Sharp.Sea
open scoped Shortcuts ComplexConjugate ComplexInnerProductSpace

noncomputable section

namespace Jellium.Sharp.Modes

/-- The part of a job's factor that lies in its ball. -/
def cutFactor (k : ℕ) : Orbital := cutOff (mode_grid k) (tableVec (mode_factor k))

/-- The residual of the equation `P γ* (u - t) = t` for kind 0, or of `P γ* u = t` for kind 1. -/
def testResidual (kind : ℕ) (γ u t : Orbital) : Orbital :=
  star (localOp γ) (u + ((kind - 1 : ℝ) : ℂ) • t) - t

/-- The claims of job `k` about its factor, which starts on this panel. -/
structure IsJob (k panel : ℕ) : Prop where
  shape : sea_order (mode_factor k) = 0 ∧ sea_first_panel (mode_factor k) = panel
  outside : ‖tableVec (mode_factor k) - cutFactor k‖ ≤ mode_outside k
  leak : ‖localOp (cutFactor k) * (1 - lowProj (mode_job_levels k 1))‖ ≤ mode_leak k

/-- The claims of job `k` about table `t`, whose operand is `u`. -/
structure IsTask (k t kind u : ℕ) : Prop where
  operand : mode_operand t = u
  order : sea_order t = sea_order u
  test : kind < 2 → sea_first_panel t = 0 →
    ∀ which < 2, ‖orderProj (mode_job_levels k which) (sea_order u)
      (testResidual kind (cutFactor k) (tableVec u) (tableVec t))‖ ≤ mode_task_error t which
  product : kind = 2 →
    ‖cutOff (mode_grid k) (mulOp (tableFun u) (bar (tableVec (mode_factor k))) - tableVec t)‖ ≤
      mode_task_error t 0 ∧
    ‖mulOp (tableFun u) (bar (cutFactor k)) - tableVec t‖ ≤ mode_task_error t 1

/-- The assertion of `Tasks.py`. -/
structure TaskChecks : Prop where
  grids : mode_grids_hold (sea_grids - sea_field_grids) = 1
  homes : ∀ k < mode_jobs, sea_field_grids ≤ mode_grid k ∧ mode_grid k < sea_grids

variable {g k t u kind panel L : ℕ}

theorem norm_mul_high {A : Op} {a : ℝ} (h : ∀ v, lowProj L v = 0 → ‖A v‖ ^ 2 ≤ a * ‖v‖ ^ 2) :
    ‖A * (1 - lowProj L)‖ ≤ √a := ContinuousLinearMap.opNorm_le_bound _ (sqrt_nonneg a) fun v => by
  --> ⊢ ‖(A * (1 - lowProj L)) v‖ ≤ √a * ‖v‖
  have proj := isStarProjection_lowProj L
  --> proj : IsStarProjection (lowProj L)
  grw [mul_apply_eq_comp, le_sqrt_of_sq_le (h _ (by simp [proj.apply_apply])),
    sqrt_mul' _ (sq_nonneg _), sqrt_sq (norm_nonneg _), proj.one_sub.norm_apply_le]

theorem mul_cutFactor :
    mulOp (tableFun u) (bar (cutFactor k)) =
      cutOff (mode_grid k) (mulOp (tableFun u) (bar (tableVec (mode_factor k)))) :=
  (((hasValues_tableVec _).cutOff _).conjugate.mul (memLp_tableFun u)).unique
    (((hasValues_tableVec _).conjugate.mul (memLp_tableFun u)).cutOff _)
    (by simp [Set.indicator, apply_ite conj])

/-- A task also confirms the product with any function near its factor. -/
theorem IsTask.near {γ : Orbital} {a : ℝ} (h : IsTask k t 2 u) (near : ‖γ - cutFactor k‖ ≤ a) :
    ‖mulOp (tableFun u) (bar γ) - tableVec t‖ ≤ mode_task_error t 1 + sea_sup u * a := by
  simpa using
    norm_add_le_of_le (h.product rfl).2 (norm_tableFun_mul u ((norm_bar_sub ..).trans_le near))

namespace TaskChecks

variable (h : TaskChecks) (sea : ProductChecks)
include h sea

/-- **The scope of a grid** confirms the claims of its jobs. -/
theorem isJob (hk : k < mode_jobs) (first : sea_first_panel (mode_factor k) = panel) :
    IsJob k panel ∧
    ∀ t < sea_tables, mode_job t = k → IsTask k t (mode_kind k) (mode_operand t) := by
  obtain ⟨le, lt⟩ := h.homes k hk
  --> le : sea_field_grids ≤ mode_grid k;  lt : mode_grid k < sea_grids
  have hg := sea.isGrid lt
  --> hg : IsGrid (mode_grid k)
  replace h := holds_of_recursion (mode_grid_holds <| sea_field_grids + ·) mode_grids_hold.eq_def
    h.grids (Nat.sub_lt_sub_right le lt)
  --> h : mode_grid_holds (sea_field_grids + (mode_grid k - sea_field_grids)) = 1
  rw [Nat.add_sub_cancel' le] at h
  --> h : mode_grid_holds (mode_grid k) = 1
  unfold mode_grid_holds at h
  generalize eg : mode_grid k = g at hg h
  --> g : ℕ;  eg : mode_grid k = g;  hg : IsGrid g
  extract_lets -underBinder radii _ _ _ _ zernike _ root worded radial level spread job at h
  --> radii : ℕ;  test✝ : ℕ → ℕ → ℕ → ℝ;  bessel✝ folded✝ even✝ zernike basis✝ : ℕ → ℕ → ℝ;  root : ℕ → ℝ
  --> worded : ℕ → ℕ;  radial level : ℕ → ℕ → ℕ;  spread : ℕ → ℝ;  job : ℕ → ℕ
  --> h : (if ∀ k < mode_jobs, mode_grid k ≠ g ∨ job k = 1 then 1 else 0) = 1
  replace h := (holds_iff.1 h k hk).neg_resolve_left eg
  --> h : job k = 1
  unfold job at h
  clear job
  extract_lets -underBinder kind own levels q angles scale _ _ factor wide times _ task _ at h
  --> kind own levels q angles scale : ℕ;  slip✝ : ℝ;  factor : ℕ → ℕ → ℕ → ℝ;  wide : ℕ → ℕ → ℕ → ℕ
  --> times : ℕ → ℕ → ℕ → ℕ → ℕ → ℕ;  leak✝ : ℝ → ℝ;  task : ℕ → ℕ;  within✝ : ℝ
  --> h : (if q < sea_rules ∧ sea_order own = 0 ∧ sea_fits g own = 1 ∧ mode_job_levels k 0 ≤ levels ∧ 0 < scale ∧ (∀ n < levels, ∀ i < radii, |root i * zernike n i| ≤ 1) ∧ (∀ i < radii, ∀ b < angles, ∀ part < 2, |factor i b part| ≤ 1) ∧ √(sea_norm own ^ 2 - within✝ + mode_square_error g own) ≤ mode_outside k ∧ √(leak✝ (0.9 * mode_leak k ^ 2)) ≤ mode_leak k ∧ ∀ t < sea_tables, mode_job t ≠ k ∨ task t = 1 then 1 else 0) = 1
  obtain ⟨hq, zero, fits, nested, pos, orbitals, factors, outside, leak, tasks⟩ := holds_iff.1 h
  --> hq : q < sea_rules;  zero : sea_order own = 0;  fits : sea_fits g own = 1
  --> nested : mode_job_levels k 0 ≤ levels;  pos : 0 < scale
  --> orbitals : ∀ n < levels, ∀ i < radii, |root i * zernike n i| ≤ 1
  --> factors : ∀ i < radii, ∀ b < angles, ∀ part < 2, |factor i b part| ≤ 1
  --> outside : √(sea_norm own ^ 2 - within✝ + mode_square_error g own) ≤ mode_outside k
  --> leak : √(leak✝ (0.9 * mode_leak k ^ 2)) ≤ mode_leak k
  --> tasks : ∀ t < sea_tables, mode_job t ≠ k ∨ task t = 1
  replace hq := sea.rules q hq
  -- The job's claims about its own factor.
  --> hq : IsGauss q
  have cut : cutFactor k = cutOff g (tableVec own) := eg ▸ rfl
  refine ⟨⟨⟨zero, first⟩,
      cut ▸ (le_sqrt_of_sq_le
        ((norm_outside_sq hg fits).trans_eq (by simp only [zero, zero_add]; rfl))).trans outside,
      cut ▸ (norm_mul_high fun _ => norm_localOp_high hg fits zero (by positivity)).trans leak⟩,
    fun t ht home => ?_⟩
  --> t : ℕ;  ht : t < sea_tables;  home : mode_job t = k
  have products {x e z i b part} (hi : i ∈ range radii) (hb : b ∈ range angles) :=
    @isSigned_times part z x (wide i b) (gridPart g own i (sea_rule_node q b)) e _ pos
      fun c hc => by
        --> x : ℕ → ℕ;  e : ℕ → ℝ;  z : ℂ;  i b part : ℕ;  hi : i ∈ range radii;  hb : b ∈ range angles;  c : ℕ
        --> hc : c < 2  ⊢ IsWide (wide i b c) (gridPart g own i (sea_rule_node q b) c / ↑scale) 1
        convert isWide_wide (factors i (mem_range.1 hi) b (mem_range.1 hb) c hc) (.inl rfl) using 1
        --> ⊢ gridPart g own i (sea_rule_node q b) c / ↑scale = factor i b c
        exacts [by simp only [gridPart, factor, mode_harmonic, zero, zero_add]; rfl, by simp]
  -- The scope of a task has the partial waves and the values of its operand and its table.
  replace tasks := (tasks t ht).neg_resolve_left home
  --> tasks : task t = 1
  unfold task at tasks
  clear h task outside leak factors
  extract_lets -underBinder u m kin count most _ _ _ summed laidOut wave harmonic _ _ value blur
    _ _ _ _ test fit _ at tasks
  --> u m : ℕ;  kin count : ℕ → ℕ;  most : ℕ;  layout✝ : ℕ → ℕ → ℕ → ℕ → ℕ;  summed : ℕ → ℕ → ℕ → ℕ
  --> laidOut : ℕ → ℕ → ℕ;  wave : ℕ → ℕ → ℕ → ℕ;  harmonic : ℕ → ℕ → ℕ;  value : ℕ → ℕ → ℕ → ℕ → ℕ
  --> blur : ℕ → ℕ → ℝ;  product_holds✝ test : ℝ → ℕ;  fit : ℕ → ℕ
  --> tasks : (if (∀ e < 2, fit (kin e) = 1) ∧ (∀ x < max most (levels - m), mode_has_harmonic q m x = 1) ∧ (if kind < 2 then test (mode_test_error g q own rough✝ u t levels) else product_holds✝ (mode_misfit_error g q own rough✝ u t)) = 1 then 1 else 0) = 1
  obtain ⟨fit, harmonics, claims⟩ := holds_iff.1 tasks
  --> tasks : (if (∀ e < 2, fit✝ (kin e) = 1) ∧ … then 1 else 0) = 1;  fit : ∀ e < 2, fit✝ (kin e) = 1
  --> harmonics : ∀ x < max most (levels - m), mode_has_harmonic q m x = 1
  --> claims : (if kind < 2 then test (mode_test_error g q own rough✝ u t levels) else product_holds✝ (mode_misfit_error g q own rough✝ u t)) = 1
  replace fit (e he) := holds_iff.1 (fit e he)
  --> fit : ∀ e < 2, sea_order (kin e) = m ∧ sea_fits g (kin e) = 1 ∧ ↑(mode_grain (kin e)) = ↑(2 ^ 58) * sea_unit (kin e) ∧ ∀ s < sea_sheets (kin e), ∀ l < sea_degrees (kin e), ∀ j < sea_terms (kin e) s l, worded (sea_first_slot g 0 (sea_panel (kin e) s) l + j) = 1
  replace harmonics (x hx) {b} (hb : b ∈ range angles) : IsWide (harmonic b x) _ 1 :=
    pow_zero (2 : ℝ) ▸ isWide_wide (holds_iff.1 (harmonics x hx) b (mem_range.1 hb)) (.inl rfl)
  --> harmonics : ∀ x < max most (levels - m), ∀ {b : ℕ}, b ∈ range angles → IsWide (harmonic b x) (mode_weighted q m b x) 1
  have waves (e) (he : e < 2) (x) (hx : x < count e) (i) (hi : i ∈ range radii) :
      IsSigned (wave e x i) (root i * gridWave g (kin e) i (m + x))
        (mode_blur (kin e) (m + x)) := by
    have lt := mem_range.1 hi
    --> lt : i < radii
    simp only [wave, laidOut, Nat.mul_add_div lt.pos, Nat.div_eq_of_lt lt, Nat.mul_add_mod,
      Nat.mod_eq_of_lt lt, add_zero, show summed e x i = _ from ite_eq_left hx]
    --> ⊢ IsSigned (sea_dot (∑ x_1 ∈ range (sea_sheets (kin e)), ∑ j ∈ range (layout✝ e x x_1 0), sea_term (mode_signed (mode_grain (kin e)) (layout✝ e x x_1 1 + j)) (radial (layout✝ e x x_1 2 + j) i)) (mass✝ e x)) … (mode_blur (kin e) (m + x))
    refine isSigned_wave (radial := (radial · i)) (fit e he).2.2.1 fun s j hj => ?_
    --> s j : ℕ;  hj : j ∈ range (sea_terms (kin e) s (m + x))
    --> ⊢ IsWide (radial (sea_first_slot g 0 (sea_panel (kin e) s) (m + x) + j) i) (root i * slotRadial g i (sea_first_slot g 0 (sea_panel (kin e) s) (m + x) + j)) (2 ^ 5)
    have has := (fit e he).2.2.2 s (term_spec hj).2.2.2 _ (term_spec hj).2.2.1 j (mem_range.1 hj)
    --> has : worded (sea_first_slot g 0 (sea_panel (kin e) s) (m + x) + j) = 1
    rw [show radial _ i = _ from ite_eq_left has]
    --> ⊢ IsWide (sea_wide 5 (root i * basis✝ i …)) … (2 ^ 5)
    exact isWide_wide ((holds_iff.1 has).2 i (mem_range.1 hi)) (.inr rfl)
  -- The values include the roots of the cubature's weights, so their sums need no further factors.
  let V (e) := weighted g q m (gridValue g (kin e))
  have values (e) {i b c} (hi : i ∈ range radii) (hb : b ∈ range angles) (hc : c < 2)
      (he : e < 2 := by omega) : IsSigned (value e i b c) (partOf c (V e i b)) (blur e c) := by
    rw [partOf_table (fit e he).1 hc]
    --> ⊢ IsSigned (value e i b c) (∑ h ∈ range ((sea_degrees (kin e) - m + 1 - c) / 2), √(sea_layer g i) * gridWave g (kin e) i (m + (2 * h + c)) * mode_weighted q m b (2 * h + c)) (blur e c)
    refine (IsDot.sum fun h hh => ?_).isSigned
    --> h : ℕ;  hh : h ∈ range (pairs✝ e c)
    --> ⊢ IsDot ((fun x => sea_term (laidOut x (radii * e + i)) (harmonic b x)) (2 * h + c)) (wave e (2 * h + c) i) (… * mode_weighted q m b (2 * h + c)) (1.02 * mode_blur (kin e) (m + (2 * h + c)) + 4)
    have lt : 2 * h + c < count e := by have : h < (count e + 1 - c) / 2 := mem_range.1 hh; omega
    have word := harmonics (2 * h + c) (by interval_cases e <;> omega) hb
    --> word : IsWide (harmonic b (2 * h + c)) (mode_weighted q m b (2 * h + c)) 1
    have own := waves e he _ lt i hi
    --> zero : sea_order own✝ = 0;  fits : sea_fits g own✝ = 1
    --> cut : cutFactor k = (cutOff g) (tableVec own✝)
    --> tasks : (if (∀ e < 2, fit✝ (kin e) = 1) ∧ … ∧ (if kind < 2 then test (mode_test_error g q own✝ rough✝ u t levels) else product_holds✝ (mode_misfit_error g q own✝ rough✝ u t)) = 1 then 1 else 0) = 1
    --> claims : (if kind < 2 then test (mode_test_error g q own✝ rough✝ u t levels) else product_holds✝ (mode_misfit_error g q own✝ rough✝ u t)) = 1
    --> own : IsSigned (wave e (2 * h + c) i) (root i * gridWave g (kin e) i (m + (2 * h + c))) (mode_blur (kin e) (m + (2 * h + c)))
    exact IsClose.mono (own.term word word.2.1) rfl (by linarith only [own.nonneg])
  obtain ⟨⟨-, hu : Fits g u, -⟩, same : sea_order t = m, hv : Fits g t, -⟩ :=
    And.intro (fit 0 two_pos) (fit 1 one_lt_two)
  --> hu : Fits g u;  same : sea_order t = m;  hv : Fits g t
  refine ⟨rfl, same, fun (lt : kind < 2) hole which hw => ?_, fun (two : kind = 2) => ?_⟩
  rotate_left
  -- A misfit is bounded point by point.
  --> two : kind = 2
  --> ⊢ ‖(cutOff (mode_grid k)) ((mulOp (tableFun (mode_operand t))) (bar (tableVec (mode_factor k))) - tableVec t)‖ ≤ mode_task_error t 0 ∧ ‖(mulOp (tableFun (mode_operand t))) (bar (cutFactor k)) - tableVec t‖ ≤ mode_task_error t 1
  · obtain ⟨small, inner, whole⟩ := holds_iff.1 ((ite_eq_right two.not_lt).symm.trans claims)
    --> small : ∀ part < 2, haze✝ + blur 1 part + 3 ≤ 33554432
    --> inner : √(↑(∑ i ∈ range radii, ∑ b ∈ range angles, misfit✝ i b) / (2 ^ 58 / 33554432) ^ 2 + mode_misfit_error g q own rough✝ u t) ≤ mode_task_error t 0
    --> whole : √(↑(∑ i ∈ range radii, ∑ b ∈ range angles, misfit✝ i b) / (2 ^ 58 / 33554432) ^ 2 + mode_misfit_error g q own rough✝ u t + (sea_norm t ^ 2 - (∑ x ∈ range (count 1), seen✝ x) / 2 ^ 116 + mode_square_error g t)) ≤ mode_task_error t 1
    rw [mul_cutFactor, eg]
    --> ⊢ ‖(cutOff g) …‖ ≤ mode_task_error t 0 ∧ ‖(cutOff g) ((mulOp (tableFun (mode_operand t))) (bar (tableVec (mode_factor k)))) - tableVec t‖ ≤ mode_task_error t 1
    refine (fun inside => ⟨(le_sqrt_of_sq_le inside).trans inner,
      whole.trans' <| le_sqrt_of_sq_le <|
        ((isStarProjection_cutOff g).norm_apply_sub_sq ..).trans_le
          (add_le_add inside (outside_le hg hv same (waves 1 one_lt_two)))⟩) ?_
    --> ⊢ … ^ 2 ≤ ↑(∑ i ∈ range radii, ∑ b ∈ range angles, misfit✝ i b) / (2 ^ 58 / 33554432) ^ 2 + mode_misfit_error g q own rough✝ u t
    refine (norm_misfit_sq hg hq fits hu hv zero same).trans (add_le_add_left ?_ _)
    --> ⊢ (gridSum g q fun i c => (starRingEnd ℂ) ((fun i c => (starRingEnd ℂ) (gridValue g own i c) * gridValue g u i c - gridValue g t i c) i c) * (fun i c => (starRingEnd ℂ) (gridValue g own i c) * gridValue g u i c - gridValue g t i c) i c) ≤ …
    simp only [gridSum_eq hg hq m, Nat.cast_sum, sum_div]
    --> ⊢ ∑ i ∈ range (sea_radii g), ∑ b ∈ range (sea_rule_size q), ((starRingEnd ℂ) (weighted g q m … i b) * weighted g q m … i b).re ≤ ∑ x ∈ range radii, ∑ i ∈ range angles, ↑(misfit✝ x i) / (2 ^ 58 / 33554432) ^ 2
    refine sum_le_sum fun i hi => sum_le_sum fun b hb => ?_
    --> i : ℕ;  hi : i ∈ range (sea_radii g);  b : ℕ;  hb : b ∈ range (sea_rule_size q)
    --> ⊢ … ≤ ↑(misfit✝ i b) / (2 ^ 58 / 33554432) ^ 2
    have each (c hc) := ((products (e := fun c => blur 0 c + blur 1 c + 3) hi hb (fun c hc =>
      (values 0 hi hb hc).mono rfl (by linarith only [(values 1 hi hb hc).nonneg])) hc).minus
      (values 1 hi hb hc)).sq_le (n := 0x2000000) (small c hc)
    --> each : ∀ c < 2, (partOf c ((starRingEnd ℂ) { re := gridPart g own i (sea_rule_node q b) 0, im := gridPart g own i (sea_rule_node q b) 1 } * V 0 i b) - partOf c (V 1 i b)) ^ 2 ≤ ↑(sea_square 33554432 (sea_minus (sea_dot (scale * (sea_term (value 0 i b c) (wide i b 0) + sea_term (value 0 i b (1 - c) + c) (wide i b 1))) (scale * (value 0 i b c + (value 0 i b (1 - c) + c)))) (value 1 i b c))) / (2 ^ 58 / ↑33554432) ^ 2
    rw [Nat.cast_add, add_div, weighted_sub, weighted_mul, re_conj_mul_self, partOf_sub, partOf_sub]
    exact add_le_add (each 0 two_pos) (each 1 one_lt_two)
  -- A residual in the sea is bounded coefficient by coefficient.
  --> lt : kind < 2;  hole : sea_first_panel t = 0;  which : ℕ;  hw : which < 2
  --> ⊢ ‖(orderProj (mode_job_levels k which) ↑(sea_order (mode_operand t))) (testResidual (mode_kind k) (cutFactor k) (tableVec (mode_operand t)) (tableVec t))‖ ≤ mode_task_error t which
  rw [ite_eq_left lt] at claims
  --> claims : test (mode_test_error g q own rough✝ u t levels) = 1
  unfold test at claims
  extract_lets -underBinder given product mass _ at claims
  --> given : ℕ → ℕ → ℕ → ℕ;  product : ℕ → ℕ → ℕ;  mass : ℕ → ℕ
  --> claims : (if ∀ which < 2, √(∑ n ∈ range (mode_job_levels k which - m), square✝ n) ≤ mode_task_error t which then 1 else 0) = 1
  rw [orderProj, norm_dyads_apply (orthonormal_lowVec _), rss, sum_labels]
  --> ⊢ √(∑ n ∈ range (mode_job_levels k which - (↑(sea_order (mode_operand t))).natAbs), ∑ i ∈ range (n / 2 + 1), ‖⟪lowVec ↑(sea_order (mode_operand t)) ⟨n - 2 * i, i⟩, testResidual (mode_kind k) (cutFactor k) (tableVec (mode_operand t)) (tableVec t)⟫‖ ^ 2) ≤ mode_task_error t which
  refine (holds_iff.1 claims which hw).trans' (sqrt_le_sqrt (sum_le_sum fun n hn =>
    sum_le_sum fun j hj => pow_le_pow_left₀ (norm_nonneg _) ?_ 2))
  --> n : ℕ;  hn : n ∈ range (mode_job_levels k which - (↑(sea_order (mode_operand t))).natAbs);  j : ℕ
  --> hj : j ∈ range (n / 2 + 1)  ⊢ (long)
  obtain ⟨x, rfl⟩ := Nat.exists_eq_add_of_le' (show 2 * j ≤ n by have := mem_range.1 hj; /-> this : j < n / 2 + 1 -/ omega)
  --> x : ℕ;  hn : x + 2 * j ∈ range (mode_job_levels k which - (↑(sea_order (mode_operand t))).natAbs)
  --> hj : j ∈ range ((x + 2 * j) / 2 + 1)  ⊢ (long)
  have low : m + x + 2 * j < levels := by
    have : _ < _ - m := mem_range.1 hn
    --> this : x + 2 * j < mode_job_levels k which - m
    interval_cases which <;> omega
  have ray (b) : (2 * b + (x + 2 * j) % 2) / 2 = b ∧ (2 * b + (x + 2 * j) % 2) % 2 = x % 2 := by
    omega
  simp only [mass, product, ray, Nat.add_sub_cancel, ← add_assoc m]
  have near := norm_coefficient_sub (l := m + x) (j := j) (N := levels) (a := kind - 1) hg hq fits
    hu hv zero same (by interval_cases kind <;> simp) le_self_add (by omega)
  --> near : ‖⟪basis 0 (m + x) j ↑(sea_order u), (star (localOp ((cutOff g) (tableVec own)))) (tableVec u + ↑(↑kind - 1) • tableVec t)⟫ - ↑(gridSum g q fun i c => (starRingEnd ℂ) (gridOrbital g (sea_order u) (m + x) j i c) * ((starRingEnd ℂ) (gridValue g own i c) * (gridValue g u i c + ↑(↑kind - 1) * gridValue g t i c)))‖ ≤ mode_test_error g q own (mode_rough g own 1) u t levels
  --> ⊢ (long)
  have mixed {i b} (hi : i ∈ range radii) (hb : b ∈ range angles) (c) (hc : c < 2) :
      IsSigned (given i b c) (partOf c
          (weighted g q m (fun i c => gridValue g u i c + (kind - 1 : ℝ) * gridValue g t i c) i b))
        (blur 0 c + blur 1 c + 3) := by
    obtain e | e : kind = 0 ∨ kind = 1 := by omega
    · simpa [given, e, ← sub_eq_add_neg, weighted_sub, partOf_sub, V, kin] using
        (values 0 hi hb hc).minus (values 1 hi hb hc)
    · simpa [given, e, V, kin] using
        (values 0 hi hb hc).minus (isSigned_zero (values 1 hi hb hc).nonneg)
  -- One dot product sums over the radii, and a second over the angles.
  have word := isSigned_dot
    (fun b hb => isSigned_dot (fun i hi => products hi hb (mixed hi hb) (x.mod_lt two_pos))
      fun i hi => pow_zero (2 : ℝ) ▸ isWide_wide (orbitals _ low i (mem_range.1 hi)) (.inl rfl))
    fun b => harmonics x (by omega)
  rw [testResidual, inner_sub_right, inner_lowVec_tableVec ⟨same, hole⟩, cut]
  refine norm_sub_le_of_signed j near word ?_
  simp only [gridSum_eq hg hq m, m, re_conj_orbital, weighted_mul, mul_sum, sum_mul,
    mul_right_comm _ (mode_weighted ..)]
  exact sum_comm

/-- The same result, in the form for the user of a task. -/
theorem isTask (is : mode_is_task t kind panel u = 1) :
    IsJob (mode_job t) panel ∧ IsTask (mode_job t) t kind u := by
  obtain ⟨ht, hk, rfl, rfl, first, -⟩ := holds_iff.1 is
  --> ht : t < sea_tables;  hk : mode_job t < mode_jobs
  --> is : mode_is_task t (mode_kind (mode_job t)) panel (mode_operand t) = 1
  --> first : sea_first_panel (mode_factor (mode_job t)) = panel
  --> ⊢ IsJob (mode_job t) panel ∧ IsTask (mode_job t) t (mode_kind (mode_job t)) (mode_operand t)
  exact (h.isJob sea hk first).imp_right (· t ht rfl)

end TaskChecks

end Jellium.Sharp.Modes

end

end Jellium.Upper.Sharp.Modes.Job

section Jellium.Upper.Sharp.Modes.Mode

/-!
# The first two tables of a mode

Slot 1 holds a particle. Slot 0 holds a hole, which should be its image under the adjoint of the
amplitude.

`IsMode` is the test `mode_is_mode` of `Families.py`.
-/

open Real Finset Numerics Jellium.Math Jellium.Kick Jellium.Dipoles Jellium.Sharp.Sea
open scoped Shortcuts ComplexInnerProductSpace

noncomputable section

namespace Jellium.Sharp.Modes

/-- The table in one slot of mode `j` of family `f`. -/
def slotVec (f slot j : ℕ) : Orbital := tableVec (mode_table f slot j)

/-- What the checker confirms about the shapes of these tables. -/
structure IsMode (f j : ℕ) : Prop where
  order_lt : mode_order f j < mode_levels f
  kind : ∀ slot < 2, sea_order (mode_table f slot j) = mode_order f j ∧
    sea_first_panel (mode_table f slot j) = 0
  sheets : sea_sheets (mode_table f roleHole j) ≤ 1
  empty : sea_sheet_square (mode_table f roleMode j) 0 = 0
  overlaps : ∀ k < mode_count f, |mode_overlap f j k - if j = k then 1 else 0| ≤ 1e-11

variable {f j k : ℕ}

theorem norm_slotVec (slot : ℕ) : ‖slotVec f slot j‖ = sea_norm (mode_table f slot j) :=
  norm_tableVec _

theorem le_mode_root {x y : ℝ} (h : x ^ 2 = y) : x ≤ mode_root y := le_sqrt_of_sq_le (by linarith)

/-- The norm of a table beyond the first `L` levels of the sea. -/
theorem norm_tableVec_high {t : ℕ} (first : sea_first_panel t = 0) (L : ℕ) :
    ‖tableVec t - lowProj L (tableVec t)‖ ≤ mode_beyond L t := le_mode_root <| by
  --> ⊢ ‖tableVec t - (lowProj L) (tableVec t)‖ ^ 2 = sea_norm t ^ 2 - ∑ x ∈ range (L - sea_order t), ∑ n ∈ range ((L - sea_order t + 1 - x) / 2), sea_coeff t 0 (sea_order t + x) n ^ 2
  rw [(isStarProjection_lowProj L).norm_sub_sq, lowProj_eq (tableVec_mem t), orderProj,
    norm_dyads_apply (orthonormal_lowVec _), Math.rss_sq, norm_tableVec]
  --> ⊢ sea_norm t ^ 2 - ∑ i ∈ labels (L - (↑(sea_order t)).natAbs), ‖⟪lowVec (↑(sea_order t)) i, tableVec t⟫‖ ^ 2 = …
  simp [labels, sum_sigma, inner_lowVec_tableVec ⟨rfl, first⟩]

namespace IsMode

variable (h : IsMode f j)
include h

theorem mem (slot : ℕ) (lt : slot < 2 := by omega) : slotVec f slot j ∈ ofOrder (mode_order f j) :=
  (h.kind slot lt).1 ▸ tableVec_mem _

theorem inner_eq (h' : IsMode f k) :
    ⟪slotVec f roleMode j, slotVec f roleMode k⟫ = mode_overlap f j k := by
  rw [mode_overlap]; split_ifs with e
  --> e : mode_order f j = mode_order f k
  --> ⊢ ⟪slotVec f 1 j, slotVec f 1 k⟫ = ↑(sea_form 0 0 (mode_table f 1 j) (mode_table f 1 k))
  · exact Alike.inner_eq (by simp [Alike, h.kind, h'.kind, e]) 0 three_pos (by simp)
  --> e : ¬mode_order f j = mode_order f k  ⊢ ⟪slotVec f 1 j, slotVec f 1 k⟫ = ↑0
  · exact inner_orders (h.mem 1) (h'.mem 1) (mod_cast e)

theorem particle : 𝐏 (slotVec f roleMode j) = 0 := by
  simpa [slotVec, proj_tableVec, h.kind, h.empty] using norm_sheet_sq (mode_table f roleMode j) 0

theorem hole : 𝐏 (slotVec f roleHole j) = slotVec f roleHole j := by
  rw [slotVec, proj_tableVec (h.kind 0 two_pos).2]
  --> ⊢ sheet (mode_table f 0 j) 0 = tableVec (mode_table f 0 j)
  rcases Nat.le_one_iff_eq_zero_or_eq_one.1 h.sheets with e | e <;>
    simp [tableVec, e, sheet_eq_zero]

theorem norm_high (L : ℕ) :
    ‖slotVec f roleHole j - lowProj L (slotVec f roleHole j)‖ ≤
      mode_beyond L (mode_table f roleHole j) :=
  norm_tableVec_high (h.kind 0 two_pos).2 L

theorem seaValue_eq : seaValue (slotVec f roleHole j) = tableFun (mode_table f roleHole j) :=
  HasValues.seaValue_eq (h.hole.symm ▸ hasValues_tableVec _)

end IsMode

end Jellium.Sharp.Modes

end

end Jellium.Upper.Sharp.Modes.Mode

section Jellium.Upper.Sharp.Modes.Family

/-!
# The amplitude of a family, and the holes of its modes

The amplitude `Z` involves the inverse of an operator, but we never compute that. The hole `Z* χ` of
a particle `χ` is the only one for which the inverse kick turns `χ - Z* χ` into a particle. So the
part that remains in the sea bounds the error of any guess.

The main statements are `hole_sub_eq`, `IsFamily.near_hole` and, for the holes that the matrices
leave out, `IsFamily.high`.
-/

open Real Finset Numerics Jellium.Math Jellium.Kick Jellium.Dipoles Jellium.Sharp.Sea
open Jellium.Sharp.HigherOrder
open scoped Shortcuts ComplexConjugate ComplexInnerProductSpace

noncomputable section

namespace Jellium.Sharp.Modes

/-- The kick of family `f`. -/
abbrev familyKick (f : ℕ) : Space → ℂ := shellKick (f % 2) (f / 2)

/-- The inverse kick. -/
abbrev inverseKick (f : ℕ) : Op := star (mulOp (familyKick f))

/-- The kick less 1, for which the factors of most jobs stand. -/
abbrev exactFactor (f : ℕ) : Orbital := kickVec (familyKick f)

/-- What the checker confirms about the tables and the jobs of a family. -/
structure IsFamily (f : ℕ) : Prop extends TaskChecks where
  sea : SeaChecks
  shell : f / 2 < shell_count
  count : mode_count f ≤ 1000
  levels : mode_levels f ≤ sea_most_levels
  roles : ∀ role < 6, mode_is_role f role = 1
  modes : ∀ j < mode_count f, IsMode f j
  jobs : mode_has_jobs f = 1

variable {f j k s t kind : ℕ} {u : Space → ℂ} {γ v χ : Orbital}

theorem norm_star_localOp_le {a b : ℝ} (hγ : ‖γ‖ ≤ a) (hv : ‖v‖ ≤ b) :
    ‖star (localOp γ) v‖ ≤ a * b :=
  ContinuousLinearMap.le_of_opNorm_le_of_le _ ((norm_star _).trans_le (hsLe_localOp hγ).norm_le) hv

theorem star_localOp_exactFactor : star (localOp (exactFactor f)) v = 𝐏 (inverseKick f v - v) := by
  simp [localOp_kickVec (isKick_shellKick ..), star_fermiProj]

/-- The residual of a guess `v` for the hole of a particle determines its error. -/
theorem hole_sub_eq (weak : IsWeakKick 1 u) (particle : 𝐏 χ = 0) (hole : 𝐏 v = v) :
    star (amplitude 1 u) χ - v = star (seaInverse 1 u) (testResidual 0 (kickVec u) χ v) := by
  have : star (toeplitz 1 u * seaInverse 1 u) v = v := by simp [weak.mul_inverse]
  nth_rw 1 [← this]
  --> ⊢ (star (amplitude 1 u)) χ - (star (toeplitz 1 u * seaInverse 1 u)) v = …
  simp [testResidual, Kick.amplitude, ← excite_kickVec weak.1, toeplitz_eq weak.1, excite_apply,
    star_fermiProj, particle, hole]
  --> ⊢ (star (seaInverse 1 u)) ((star (localOp (kickVec u))) χ) - ((star (seaInverse 1 u)) v + (star (seaInverse 1 u)) ((star (localOp (kickVec u))) v)) = (star (seaInverse 1 u)) ((star (localOp (kickVec u))) χ) + -(star (seaInverse 1 u)) ((star (localOp (kickVec u))) v) - (star (seaInverse 1 u)) v
  abel

namespace IsFamily

variable (h : IsFamily f)
include h

theorem cuts (b : ℕ) (hb : b ≤ mode_bands f) : mode_cut b ≤ mode_count f :=
  (holds_iff.1 (h.roles 0 (by simp))).2.2 b (Nat.lt_succ_of_le hb)

theorem lt_count {role : ℕ} (hj : j < mode_rank f role) (lt : role < 6 := by omega) :
    j < mode_count f :=
  hj.trans_le (holds_iff.1 (h.roles role lt)).2.1

theorem task (role : ℕ) (hj : j < mode_rank f role) (lt : role < 6 := by omega) :
    mode_has_task f role j = 1 :=
  (holds_iff.1 h.jobs).2.2.2.2.2 role lt j hj

/-! ### The amplitude -/

theorem tabled : Tabled f (partKick f 0) (partKick f 1) (familyKick f) :=
  h.sea.tabled (by grind [h.shell, sea_kicks])

theorem lifts : Lifts (familyKick f) (sea_peak f) :=
  ⟨isKick_shellKick .., norm_defect ▸ h.tabled.defects.2.peak, h.tabled.peak_lt⟩

theorem norm_inverse : ‖seaInverse 1 (familyKick f)‖ ≤ mode_stretch f :=
  h.lifts.norm_inverse.trans_eq (one_div _).symm

theorem one_le_stretch : 1 ≤ mode_stretch f :=
  one_le_one_div (sqrt_pos.2 (sub_pos.2 h.lifts.lt)) (sqrt_le_one.2 (sub_le_self _ h.lifts.nonneg))

theorem familyOp_mem : familyOp f ∈ axialOps :=
  mul_mem (mul_mem (sub_mem (one_mem _) proj_mem) (mul_mem kick_mem proj_mem))
    (inverse_mem h.lifts.weak)

theorem norm_familyOp : ‖familyOp f‖ ≤ mode_stretch f :=
  (one_mul _).le.trans' <|
    norm_mul_le_of_le (h.lifts.norm_le.trans (sqrt_le_one.2 h.lifts.lt.le)) h.norm_inverse

/-! ### The factors of its jobs -/

/-- A job's factor is only a copy of the kick's table, and is cut off at its ball. -/
theorem slack (job : IsJob k 1) : ‖exactFactor f - cutFactor k‖ ≤ mode_slack f k :=
  have copy :=
    (alike_fields (h.tabled.fields tabWholeKick) (sea_is_field_iff.2 job.shape)).norm_sub_sq
  le_of_eq_of_le (congrArg _ (by abel))
    (norm_add_le_of_le (norm_add_le_of_le h.tabled.near (le_mode_root copy)) job.outside)

/-- The job whose leak bounds the kick on this family's high holes. -/
theorem ownJob : IsJob (mode_own_job f) 1 ∧ mode_job_levels (mode_own_job f) 1 = mode_levels f :=
  have ⟨_, hk, first, levels, _⟩ := holds_iff.1 h.jobs
  ⟨(h.isJob h.sea.toProductChecks hk first).1, levels⟩

/-- The high holes hardly feel the kick. -/
theorem escape : ‖localOp (exactFactor f) * (1 - lowProj (mode_levels f))‖ ≤ mode_escape f := by
  obtain ⟨job, levels⟩ := h.ownJob
  --> job : IsJob (mode_own_job f) 1;  levels : mode_job_levels (mode_own_job f) 1 = mode_levels f
  simpa [sub_mul, levels, mode_escape] using
    norm_add_le_of_le job.leak (norm_mul_le_of_le (hsLe_localOp (h.slack job)).norm_le
      (isStarProjection_lowProj (mode_levels f)).one_sub.norm_le)

/-- The amplitude is small on the high holes, since it is an oblique projection of what the kick
adds to them. -/
theorem high : ‖familyOp f * (1 - lowProj (mode_levels f))‖ ≤ mode_high f := by
  obtain ⟨zero, le⟩ := oblique_spec h.lifts.1 h.tabled.defects.2.peak h.lifts.lt
  --> zero : (1 - 𝐏 - amplitude 1 (familyKick f)) * mulOp (familyKick f) * 𝐏 = 0
  --> le : ‖1 - 𝐏 - amplitude 1 (familyKick f)‖ ≤ (√(1 - sea_peak f))⁻¹
  refine le_of_eq_of_le ?_ (norm_mul_le_of_le (le.trans_eq (one_div _).symm) h.escape)
  --> ⊢ … = ‖(1 - 𝐏 - amplitude 1 (familyKick f)) * (localOp (exactFactor f) * (1 - lowProj (mode_levels f)))‖
  rw [← mul_assoc, localOp_kickVec h.lifts.1, familyOp]
  --> ⊢ ‖amplitude 1 (shellKick (f % 2) (f / 2)) * (1 - lowProj (mode_levels f))‖ = ‖… * ((mulOp (familyKick f) - 1) * 𝐏) * (1 - lowProj (mode_levels f))‖
  congr 2
  --> ⊢ amplitude 1 (shellKick (f % 2) (f / 2)) = (1 - 𝐏 - amplitude 1 (familyKick f)) * ((mulOp (familyKick f) - 1) * 𝐏)
  linear_combination (norm := noncomm_ring) -(zero + amplitude_mul_proj h.lifts.weak +
    (isStarProjection_fermiProj 1).1.eq)

/-! ### Equations in the sea -/

/-- The exact residual of a task, below the first level of its job and in the whole sea. -/
theorem residual (is : mode_is_task t kind 1 s = 1) (lt : kind < 2 := by omega) :
    letI ρ := testResidual kind (exactFactor f) (tableVec s) (tableVec t)
    ‖orderProj (mode_job_levels (mode_job t) 0) (sea_order s) ρ‖ ≤ mode_residual f t 0 ∧
    ‖ρ‖ ≤ mode_residual f t 1 := by
  obtain ⟨job, task⟩ := h.isTask h.sea.toProductChecks is
  --> job : IsJob (mode_job t) 1;  task : IsTask (mode_job t) t kind s
  have first : sea_first_panel t = 0 := (holds_iff.1 is).2.2.2.2.2
  have input : ‖tableVec s + ((kind - 1 : ℝ) : ℂ) • tableVec t‖ ≤ mode_input t :=
    norm_add_le_of_le (by rw [task.operand, norm_tableVec])
      (by rw [← norm_tableVec]; /-> ⊢ ‖↑(↑kind - 1) • tableVec t‖ ≤ ‖tableVec t‖ -/ interval_cases kind <;> simp)
  simp only [mode_residual, ite_true, one_ne_zero, ite_false]
  --> ⊢ … ≤ mode_task_error t 0 + mode_slack f (mode_job t) * mode_input t + 0 ∧ … ≤ mode_task_error t 1 + mode_slack f (mode_job t) * mode_input t + (mode_leak (mode_job t) * mode_input t + mode_beyond (mode_job_levels (mode_job t) 1) t)
  generalize mode_job t = k at *
  --> k : ℕ;  job : IsJob k 1;  task : IsTask k t kind s
  --> ⊢ ‖(orderProj (mode_job_levels k 0) ↑(sea_order s)) …‖ ≤ mode_task_error t 0 + mode_slack f k * mode_input t + 0 ∧ … ≤ mode_task_error t 1 + mode_slack f k * mode_input t + (mode_leak k * mode_input t + mode_beyond (mode_job_levels k 1) t)
  let ρ (γ) := testResidual kind γ (tableVec s) (tableVec t)
  have near : ‖ρ (exactFactor f) - ρ (cutFactor k)‖ ≤ mode_slack f k * mode_input t := by
    simpa only [ρ, testResidual, sub_sub_sub_cancel_right, map_sub, star_sub, _root_.sub_apply]
      using norm_star_localOp_le (h.slack job) input
  constructor
  --> ⊢ ‖(orderProj (mode_job_levels k 0) ↑(sea_order s)) (testResidual kind (exactFactor f) (tableVec s) (tableVec t))‖ ≤ mode_task_error t 0 + mode_slack f k * mode_input t + 0
  · have proj := isStarProjection_orderProj (mode_job_levels k 0) (sea_order s)
    --> proj : IsStarProjection (orderProj (mode_job_levels k 0) ↑(sea_order s))
    simpa [ρ] using
      norm_add_le_of_le (task.test lt first 0 two_pos) ((proj.norm_apply_le _).trans near)
  -- Beyond the second level, the factor leaks a little, and the table might go on.
  --> ⊢ ‖testResidual kind (exactFactor f) (tableVec s) (tableVec t)‖ ≤ mode_task_error t 1 + mode_slack f k * mode_input t + (mode_leak k * mode_input t + mode_beyond (mode_job_levels k 1) t)
  have leak := ContinuousLinearMap.le_of_opNorm_le_of_le _ ((norm_star _).trans_le job.leak) input
  --> leak : ‖(star (localOp (cutFactor k) * (1 - lowProj (mode_job_levels k 1)))) (tableVec s + ↑(↑kind - 1) • tableVec t)‖ ≤ mode_leak k * mode_input t
  refine le_of_eq_of_le (congrArg _ ?_)
    (norm_add_le_of_le (norm_add_le_of_le (task.test lt first 1 one_lt_two) near)
      (norm_sub_le_of_le leak (norm_tableVec_high first _)))
  --> ⊢ … = (orderProj (mode_job_levels k 1) ↑(sea_order s)) (testResidual kind (cutFactor k) (tableVec s) (tableVec t)) + (ρ (exactFactor f) - ρ (cutFactor k)) + ((star (localOp (cutFactor k) * (1 - lowProj (mode_job_levels k 1)))) (tableVec s + ↑(↑kind - 1) • tableVec t) - (tableVec t - (lowProj (mode_job_levels k 1)) (tableVec t)))
  have round : IsAxisymmetric (cutFactor k) := (isAxisymmetric_tableVec job.shape.1).map cutOff_mem
  have mem := task.order ▸ tableVec_mem t
  --> mem : tableVec t ∈ ofOrder ↑(sea_order s)
  rw [← lowProj_eq (v := testResidual ..)
    (sub_mem (apply_mem (star_mem round.localOp_mem)
      (add_mem (tableVec_mem s) (Submodule.smul_mem _ _ mem))) mem)]
  --> ⊢ … = (lowProj (mode_job_levels k 1)) … + … + …
  simp [ρ, testResidual, (isStarProjection_lowProj _).2.star_eq, -map_add]
  abel

/-- **The error of a mode's hole.** -/
theorem near_hole (hj : j < mode_count f) :
    ‖star (familyOp f) (slotVec f roleMode j) - slotVec f roleHole j‖ ≤ mode_hole_error f j := by
  rw [familyOp, hole_sub_eq h.lifts.weak (h.modes j hj).particle (h.modes j hj).hole]
  --> ⊢ ‖(star (seaInverse 1 (familyKick f))) (testResidual 0 (kickVec (familyKick f)) (slotVec f 1 j) (slotVec f 0 j))‖ ≤ mode_hole_error f j
  exact ContinuousLinearMap.le_of_opNorm_le_of_le _ ((norm_star _).trans_le h.norm_inverse)
    (h.residual (h.task 0 hj)).2

end IsFamily

end Jellium.Sharp.Modes

end

end Jellium.Upper.Sharp.Modes.Family

section Jellium.Upper.Sharp.Modes.Veil

/-!
# Errors that matter only in a ball

A product of two orbitals decays only like a power, so no grid can confirm all of it. But the nodes
just need its overlaps with the kicks of other dipoles nearby, and these decay like Gaussians. So we
look at its error through a *veil*, which hides almost everything outside a ball.

Such an error still has small overlaps with all vectors of moderate `heft` (`exists_unveiled`), and
the heft of a kick nearby is hardly more than its norm (`IsFamily.heft_kick`).
-/

open Real Numerics Jellium.Math Jellium.Kick Jellium.Dipoles Jellium.Sharp.Sea
  Jellium.Sharp.HigherOrder
open scoped Shortcuts ComplexInnerProductSpace

noncomputable section

namespace Jellium.Sharp.Modes

/-- For echoes and feeds (the roles 4 and 5), this multiplies by `1e-9` outside their ball. For the
other roles it does nothing. -/
def veil (role : ℕ) : Op :=
  if role / 2 = 2 then (1 - 1e-9 : ℂ) • cutOff mode_echo_grid + (1e-9 : ℂ) • 1 else 1

/-- Both factors of kick `f` are negligible beyond a radius, which is 48 less than the ball's. -/
def IsConfined (f : ℕ) : Prop :=
  shell_length (f / 2) / 2 ≤ mode_kick_radius ∧
  sea_field_beyond (sea_kick_field f 0) mode_kick_radius +
    sea_field_beyond (sea_kick_field f 1) mode_kick_radius ≤ 1e-12

variable {f role : ℕ} {a b : ℝ} {v w : Orbital}

theorem veil_mem : veil role ∈ axialOps :=
  ite_mem.2 ⟨fun _ =>
      add_mem (SMulMemClass.smul_mem _ cutOff_mem) (SMulMemClass.smul_mem _ (one_mem _)),
    fun _ => one_mem _⟩

theorem norm_veil_le : ‖veil role v‖ ≤ ‖v‖ := by
  unfold veil; split; swap; /-> h✝ : ¬role / 2 = 2  ⊢ ‖1 v‖ ≤ ‖v‖ -/ · rfl
  --> h✝ : role / 2 = 2  ⊢ ‖((1 - 1e-9) • cutOff mode_echo_grid + 1e-9 • 1) v‖ ≤ ‖v‖
  grw [_root_.add_apply, norm_add_le, _root_.smul_apply, norm_smul,
    (isStarProjection_cutOff _).norm_apply_le]
  --> ⊢ ‖1 - 1e-9‖ * ‖v‖ + ‖(1e-9 • 1) v‖ ≤ ‖v‖
  norm_num [norm_smul, ← add_mul]

theorem norm_veil_add (hv : ‖veil role v‖ ≤ a) (hw : ‖w‖ ≤ b) : ‖veil role (v + w)‖ ≤ a + b :=
  map_add (veil role) v w ▸ norm_add_le_of_le hv (norm_veil_le.trans hw)

/-- Under the veil, we need a sharp bound only inside the ball, and a crude one everywhere. -/
theorem norm_veil_of_inside (last : role / 2 = 2) (inside : ‖cutOff mode_echo_grid v‖ ≤ a)
    (whole : ‖v‖ ≤ b) : ‖veil role v‖ ≤ a + 1e-9 * b := by
  grw [veil, ite_eq_left last, _root_.add_apply, norm_add_le, ← inside, ← whole]
  --> ⊢ ‖((1 - 1e-9) • cutOff mode_echo_grid) v‖ + ‖(1e-9 • 1) v‖ ≤ ‖(cutOff mode_echo_grid) v‖ + 1e-9 * ‖v‖
  norm_num [norm_smul, mul_le_of_le_one_left]

/-- To see through the veil, we magnify the outer part of a vector. -/
theorem exists_unveiled (role : ℕ) (v : Orbital) :
    ∃ w : Orbital, ‖w‖ ≤ heft role v ∧ ∀ x, ⟪veil role x, w⟫ = ⟪x, v⟫ := by
  unfold veil heft
  --> ⊢ ∃ w, (‖w‖ ≤ ‖v‖ + if role / 2 = 2 then 1e9 * ‖v - (cutOff mode_echo_grid) v‖ else 0) ∧ ∀ (x : Orbital), ⟪(if role / 2 = 2 then (1 - 1e-9) • cutOff mode_echo_grid + 1e-9 • 1 else 1) x, w⟫ = ⟪x, v⟫
  split
  swap
  --> h✝ : ¬role / 2 = 2  ⊢ ∃ w, ‖w‖ ≤ ‖v‖ + 0 ∧ ∀ (x : Orbital), ⟪1 x, w⟫ = ⟪x, v⟫
  · exact ⟨v, by simp⟩
  --> h✝ : role / 2 = 2
  --> ⊢ ∃ w, ‖w‖ ≤ ‖v‖ + … ∧ ∀ (x : Orbital), ⟪((1 - 1e-9) • cutOff mode_echo_grid + 1e-9 • 1) x, w⟫ = ⟪x, v⟫
  have proj := isStarProjection_cutOff mode_echo_grid
  --> proj : IsStarProjection (cutOff mode_echo_grid)
  refine ⟨v + (1e9 - 1 : ℂ) • (v - cutOff mode_echo_grid v), ?_, fun x => ?_⟩
  --> ⊢ ‖v + (1e9 - 1) • (v - (cutOff mode_echo_grid) v)‖ ≤ ‖v‖ + 1e9 * ‖v - (cutOff mode_echo_grid) v‖
  · grw [norm_add_le, norm_smul]; gcongr; /-> ⊢ ‖1e9 - 1‖ ≤ 1e9 -/ norm_num
  --> x : Orbital
  --> ⊢ ⟪((1 - 1e-9) • cutOff mode_echo_grid + 1e-9 • 1) x, v + (1e9 - 1) • (v - (cutOff mode_echo_grid) v)⟫ = ⟪x, v⟫
  · norm_num [inner_smul_left, inner_smul_right, proj.inner_left, proj.apply_apply, map_ofNat]; /-> ⊢ ⟪x, (cutOff mode_echo_grid) v⟫ * (999999999 / 1000000000) + ⟪x, v⟫ * (1 / 1000000000) + 999999999 * (⟪x, v⟫ * (1 / 1000000000) - ⟪x, (cutOff mode_echo_grid) v⟫ * (1 / 1000000000)) = ⟪x, v⟫ -/ ring

/-- **A kick nearby** has almost nothing outside the ball. -/
theorem IsFamily.heft_kick (h : IsFamily f) (confined : IsConfined f) (role : ℕ) (g : RigidMotion)
    (near : ‖g 0‖ ≤ 48) : heft role (transport g (exactFactor f)) ≤ ‖exactFactor f‖ + 1e-3 := by
  obtain ⟨F, small, tail⟩ := h.sea.exists_tail (by grind [h.shell, sea_kicks]) confined.1
  -- Any point outside the ball is at least `mode_kick_radius` away from the kick's centre.
  --> F : Space → ℂ
  --> small : NormLe volume F (((fun i => sea_field_beyond (sea_kick_field f i) mode_kick_radius) 0 + (fun i => sea_field_beyond (sea_kick_field f i) mode_kick_radius) 1) / √Growth.ν)
  --> tail : ∀ x ∉ Metric.ball 0 mode_kick_radius, ‖shellKick (f % 2) (f / 2) x - 1‖ ≤ ‖F x‖
  have is := (hasValues_kickVec h.lifts.1).transport g
  --> is : HasValues ((transport g) (kickVec (familyKick f))) fun z => familyKick f ((AffineIsometryEquiv.symm g) z) - 1
  replace is := is.sub (is.cutOff mode_echo_grid)
  --> is : HasValues ((transport g) (kickVec (familyKick f)) - (cutOff mode_echo_grid) …) fun z => … - (Metric.ball 0 (sea_extent mode_echo_grid)).indicator (fun z => familyKick f ((AffineIsometryEquiv.symm g) z) - 1) z
  have outer := is.norm_le <| (small.comp (measurePreserving_motion g.symm)).of_le
    is.memLp.aestronglyMeasurable zero_le_one fun z => by
      --> z : Space
      --> ⊢ ‖familyKick f ((AffineIsometryEquiv.symm g) z) - 1 - (Metric.ball 0 (sea_extent mode_echo_grid)).indicator (fun z => familyKick f ((AffineIsometryEquiv.symm g) z) - 1) z‖ ≤ 1 * ‖F ((AffineIsometryEquiv.symm g) z)‖
      rw [Set.indicator]
      --> ⊢ ‖… - if z ∈ Metric.ball 0 (sea_extent mode_echo_grid) then … else 0‖ ≤ …
      split_ifs with inside
      --> inside : z ∈ Metric.ball 0 (sea_extent mode_echo_grid)  ⊢ ‖… - (… - 1)‖ ≤ …
      · simp
      --> inside : z ∉ Metric.ball 0 (sea_extent mode_echo_grid)
      --> ⊢ ‖familyKick f ((AffineIsometryEquiv.symm g) z) - 1 - 0‖ ≤ 1 * ‖F ((AffineIsometryEquiv.symm g) z)‖
      rw [sub_zero, one_mul]
      --> ⊢ ‖familyKick f ((AffineIsometryEquiv.symm g) z) - 1‖ ≤ ‖F ((AffineIsometryEquiv.symm g) z)‖
      refine tail _ fun lt => inside ?_
      --> lt : (AffineIsometryEquiv.symm g) z ∈ Metric.ball 0 mode_kick_radius
      --> ⊢ z ∈ Metric.ball 0 (sea_extent mode_echo_grid)
      rw [Metric.mem_ball, ← g.dist_map, g.apply_symm_apply, mode_kick_radius, dist_eq_norm] at lt
      --> lt : ‖z - g 0‖ < sea_extent mode_echo_grid - 48
      exact mem_ball_zero_iff.2 (by linarith [norm_sub_norm_le z (g 0)])
  --> outer : ‖(transport g) (kickVec (familyKick f)) - (cutOff mode_echo_grid) ((transport g) (kickVec (familyKick f)))‖ ≤ √Growth.ν * (1 * (((fun i => sea_field_beyond (sea_kick_field f i) mode_kick_radius) 0 + (fun i => sea_field_beyond (sea_kick_field f i) mode_kick_radius) 1) / √Growth.ν))
  grw [one_mul, mul_div_cancel₀ _ (sqrt_pos.2 Growth.ν_pos).ne', confined.2] at outer
  --> outer : … ≤ 1e-12
  rw [heft, norm_transport]
  --> ⊢ (‖exactFactor f‖ + if role / 2 = 2 then 1e9 * ‖(transport g) (exactFactor f) - (cutOff mode_echo_grid) ((transport g) (exactFactor f))‖ else 0) ≤ ‖exactFactor f‖ + 1e-3
  split <;> linarith

end Jellium.Sharp.Modes

end

end Jellium.Upper.Sharp.Modes.Veil

section Jellium.Upper.Sharp.Modes.Echo

/-!
# Products with the holes of a dipole

The echo and the feed of a mode are such products. A hole has two real tables, so each of them needs
two tasks. A feed also contains the density of the lower hole.

They are the roles 4 and 5 of `Sharp.receiver`. The main statement is `HasEchoes.near_parts`.
-/

open Real Finset Numerics Jellium.Math Jellium.Kick Jellium.Dipoles Jellium.Sharp.Sea
open Jellium.Sharp.HigherOrder
open Complex (I)
open scoped Shortcuts ComplexConjugate ComplexInnerProductSpace

noncomputable section

namespace Jellium.Sharp.Modes

/-- This recovers the second of the two `densities` from their table. -/
def lowerDensity (v : Orbital) : Orbital := ((1 + I) / 2) • v + ((1 - I) / 2) • inversion v

/-- A family in the sea of its dipole's own spin. -/
structure HasEchoes (f : ℕ) : Prop extends IsFamily f where
  even : f % 2 = 0

variable {f j t : ℕ} {σ e : ℝ} {v w : Orbital}

theorem seaValue_bar (v : Orbital) : seaValue (bar v) = fun z => conj (seaValue v z) :=
  HasValues.seaValue_eq (bar_fermiProj v ▸ (hasValues_seaValue v).conjugate)

theorem bar_tableVec (zero : sea_order t = 0) : bar (tableVec t) = inversion (tableVec t) :=
  (hasValues_tableVec t).conjugate.unique (hasValues_tableVec t).inversion
    fun z => (tableFun_neg zero z).symm

/-- The lower density, from the table for both. -/
theorem near_lowerDensity (hv : 𝐏 v = v) (hw : 𝐏 w = w) (zero : sea_order t = 0)
    (near : Near t (densities v w)) :
    ‖localOp w (bar w) - lowerDensity (tableVec t)‖ ≤ 2 * sea_error t := by
  have is := ((((hasValues_hole hv).conjugate.times v).smul ((1 + I) / 2)).add
    (((hasValues_hole hw).conjugate.times w).smul ((1 - I) / 2))).sub (hasValues_tableVec t)
  --> is : HasValues (((1 + I) / 2) • (localOp (bar v)) v + ((1 - I) / 2) • (localOp (bar w)) w - tableVec t) fun z => (1 + I) / 2 * (seaValue v z * (starRingEnd ℂ) (seaValue v z)) + (1 - I) / 2 * (seaValue w z * (starRingEnd ℂ) (seaValue w z)) - tableFun t z
  rw [lowerDensity, (((hasValues_hole hw).times _).sub
    (((hasValues_tableVec t).smul _).add ((hasValues_tableVec t).inversion.smul _))).unique
    ((is.smul ((1 + I) / 2)).add (is.conjugate.smul ((1 - I) / 2))) fun z => by
      --> z : Space  ⊢ (long)
      simp [seaValue_bar, tableFun_neg zero, map_ofNat]; grind [Complex.I_sq], ← densities]
  --> ⊢ ‖((1 + I) / 2) • (densities v w - tableVec t) + ((1 - I) / 2) • bar (densities v w - tableVec t)‖ ≤ 2 * sea_error t
  grw [norm_add_le, norm_smul, norm_smul, norm_bar, show ‖_ - tableVec t‖ ≤ _ from near]
  --> ⊢ ‖(1 + I) / 2‖ * sea_error t + ‖(1 - I) / 2‖ * sea_error t ≤ 2 * sea_error t
  have := (norm_nonneg _).trans near
  --> this : 0 ≤ sea_error t
  grw [norm_div, norm_div, norm_add_le, norm_sub_le]
  --> ⊢ (‖1‖ + ‖I‖) / ‖2‖ * sea_error t + (‖1‖ + ‖I‖) / ‖2‖ * sea_error t ≤ 2 * sea_error t
  simp [two_mul]

/-- Two vectors, each divided by its own number. -/
theorem norm_quotients {a b d : ℝ} (le : ‖v‖ ≤ a) (pos : 0 < b) (near : ‖v - w‖ ≤ e)
    (close : |b - a| ≤ d) : ‖(a : ℂ)⁻¹ • v - (b : ℂ)⁻¹ • w‖ ≤ (d + e) / b := by
  have nonneg := (norm_nonneg v).trans le
  --> nonneg : 0 ≤ a
  have : (a : ℂ)⁻¹ • v - (b : ℂ)⁻¹ • w = b⁻¹ • ((b - a) • a⁻¹ • v + (v - w)) := by
    obtain rfl | ne := eq_or_ne a 0
    --> le : ‖v‖ ≤ 0;  close : |b - 0| ≤ d;  nonneg : 0 ≤ 0
    --> ⊢ (↑0)⁻¹ • v - (↑b)⁻¹ • w = b⁻¹ • ((b - 0) • 0⁻¹ • v + (v - w))
    · rw [norm_le_zero_iff.1 le]; match_scalars; /-> ⊢ -(↑b)⁻¹ = (↑b)⁻¹ * -1 -/ simp
    --> ne : a ≠ 0
    · match_scalars <;> simp; norm_cast; /-> ⊢ a⁻¹ = b⁻¹ * ((b - a) * a⁻¹ + 1) -/ field
  grw [this, norm_smul, norm_add_le, norm_smul, norm_smul, near, le, norm_inv a,
    norm_of_nonneg nonneg, inv_mul_le_one, norm_eq_abs (b - a), close]
  --> ⊢ ‖b⁻¹‖ * (d * 1 + e) ≤ (d + e) / b
  simp [abs_of_pos pos, div_eq_inv_mul]

namespace HasEchoes

variable (h : HasEchoes f)
include h

theorem size : 0 < sea_hole_size (f / 2) := (holds_iff.1 h.jobs).1

theorem holes : HasHoles (f / 2) := (h.sea.hasHoles h.shell (h.sea.holes _ h.shell)).1

theorem proj_hole : 𝐏 (hole (f / 2) σ) = hole (f / 2) σ :=
  fermiProj_seaInverse h.holes.inverse.1 (proj_freeHole _)

theorem isAxisymmetric_hole : IsAxisymmetric (hole (f / 2) σ) :=
  (isAxisymmetric_freeHole _).map (inverse_mem h.holes.inverse.1)

theorem norm_hole : ‖hole (f / 2) σ‖ ≤ mode_stretch f := by
  grw [hole, ContinuousLinearMap.le_opNorm, norm_freeHole, mul_one, ← h.norm_inverse, familyKick,
    h.even]

/-- **Two tasks confirm a product** with a function that is within `e` of a combination of two of
the holes' tables. -/
theorem near_parts {role : ℕ} (last : role / 2 = 2) (hj : j < mode_rank f role) :
    letI part (k) :=
      bar ((inversion ^ (5 - role)) (tableVec (sea_hole_table (f / 2) (2 * (role - 4) + k))))
    ‖v - (part 0 + I • part 1)‖ ≤ e →
    ‖veil role (mulOp (tableFun (mode_table f (5 - role) j)) v -
        (slotVec f role j + I • slotVec f (role + 2) j))‖ ≤
      mode_echo_error f role j e := by
  intro near
  --> near : ‖v - ((fun k => bar ((inversion ^ (5 - role)) (tableVec (sea_hole_table (f / 2) (2 * (role - 4) + k))))) 0 + I • (fun k => bar ((inversion ^ (5 - role)) (tableVec (sea_hole_table (f / 2) (2 * (role - 4) + k))))) 1)‖ ≤ e
  have tasks := holds_iff.1 <| show mode_has_echo f role j = 1 by
    grind [h.task role hj, mode_has_task]
  --> tasks : ∀ e < 2, mode_is_task ((fun e => mode_table f (role + 2 * e) j) e) 2 0 (mode_table f (5 - role) j) = 1 ∧ sea_extent (mode_grid (mode_job ((fun e => mode_table f (role + 2 * e) j) e))) = sea_extent mode_echo_grid
  have task (k) (hk : k < 2) := h.isTask h.sea.toProductChecks (tasks k hk).1
  --> task : ∀ k < 2, IsJob (mode_job ((fun e => mode_table f (role + 2 * e) j) k)) 0 ∧ IsTask (mode_job ((fun e => mode_table f (role + 2 * e) j) k)) ((fun e => mode_table f (role + 2 * e) j) k) 2 (mode_table f (5 - role) j)
  have inside (k) (hk : k < 2) := ((task k hk).2.product rfl).1
  --> inside : ∀ k < 2, ‖(cutOff (mode_grid (mode_job ((fun e => mode_table f (role + 2 * e) j) k)))) ((mulOp (tableFun (mode_table f (5 - role) j))) (bar (tableVec (mode_factor (mode_job ((fun e => mode_table f (role + 2 * e) j) k))))) - tableVec ((fun e => mode_table f (role + 2 * e) j) k))‖ ≤ mode_task_error ((fun e => mode_table f (role + 2 * e) j) k) 0
  simp +contextual only [cutOff, (tasks _ _).2] at inside
  --> inside : ∀ k < 2, ‖(mulOp ((Metric.ball 0 (sea_extent mode_echo_grid)).indicator 1)) (… (bar (tableVec (mode_factor (mode_job (mode_table f (role + 2 * k) j))))) - tableVec (mode_table f (role + 2 * k) j))‖ ≤ mode_task_error (mode_table f (role + 2 * k) j) 0
  have product (k hk) :=
    norm_veil_of_inside last (inside k hk) ((task k hk).2.near (task k hk).1.outside)
  -- Their factors are only copies of these tables.
  have copy (k) (hk : k < 2) := (norm_bar_sub ..).trans_le <| le_mode_root <|
    have kind := h.holes.kind (role := 2 * (role - 4) + k) (by omega)
    Alike.gap_eq ⟨kind.1.trans (task k hk).1.shape.1.symm, kind.2.trans (task k hk).1.shape.2.symm⟩
      (5 - role)
  --> copy : ∀ k < 2, ‖bar ((inversion ^ (5 - role)) (tableVec (sea_hole_table (f / 2) (2 * (role - 4) + k)))) - bar (tableVec (mode_factor (mode_job ((fun e => mode_table f (role + 2 * e) j) k))))‖ ≤ mode_root (sea_gap (5 - role) (sea_hole_table (f / 2) (2 * (role - 4) + k)) (mode_factor (mode_job ((fun e => mode_table f (role + 2 * e) j) k))))
  set t := mode_table f (5 - role) j
  --> ⊢ ‖(veil role) ((mulOp (tableFun t)) v - …)‖ ≤ mode_echo_error f role j e
  have each (k hk) := norm_veil_add (product k hk) (norm_tableFun_mul t (copy k hk))
  have turned {w : Orbital} {a} (le : ‖w‖ ≤ a) : ‖I • w‖ ≤ a := by simpa [norm_smul]
  refine le_of_eq_of_le (congrArg _ ?_)
    (norm_add_le_of_le (norm_add_le_of_le (each 0 two_pos) (turned (each 1 one_lt_two)))
      ((norm_veil_le (role := role)).trans (norm_tableFun_mul t near)))
  simp only [map_sub, map_add, map_smul, slotVec, mul_zero, add_zero]
  module

/-- The density of the lower hole, normalised. -/
theorem near_density :
    letI a := f / 2; letI v := hole a (-1)
    ‖⟪v, v⟫⁻¹ • localOp v (bar v) -
        (sea_hole_size a ^ 2 : ℂ)⁻¹ • lowerDensity (tableVec (sea_hole_table a tabHoleDensities))‖ ≤
      (sea_hole_slip a + 2 * sea_error (sea_hole_table a tabHoleDensities)) /
        sea_hole_size a ^ 2 := by
  obtain ⟨field, near⟩ := h.sea.near_densities h.shell (h.sea.holes _ h.shell)
  --> field : sea_is_field (sea_hole_table (f / 2) 6) = 1
  --> near : Near (sea_hole_table (f / 2) 6) (densities (hole (f / 2) 1) (hole (f / 2) (-1)))
  have close := (abs_norm_sub_norm_le ..).trans (h.holes.near (.inr rfl))
  --> close : |‖hole (f / 2) (-1)‖ - ‖holeTab (f / 2) 0 (-1)‖| ≤ sea_hole_error (f / 2)
  rw [h.holes.norm_holeTab (.inr rfl), abs_sub_comm] at close
  --> close : |√(sea_norm (sea_hole_table (f / 2) 0) ^ 2 + sea_norm (sea_hole_table (f / 2) 1) ^ 2) - ‖hole (f / 2) (-1)‖| ≤ sea_hole_error (f / 2)
  simpa [inner_self_eq_norm_sq_to_K] using norm_quotients (a := ‖hole (f / 2) (-1)‖ ^ 2)
    (d := sea_hole_slip (f / 2)) ((norm_localOp_le le_rfl (norm_bar _).le).trans (sq _).ge)
    (pow_pos h.size 2) (near_lowerDensity h.proj_hole h.proj_hole (sea_is_field_iff.1 field).1 near)
    ((abs_sq_sub_sq_le h.size.le le_rfl close).trans_eq (mul_comm ..))

end HasEchoes

end Jellium.Sharp.Modes

end

end Jellium.Upper.Sharp.Modes.Echo

section Jellium.Upper.Sharp.Modes.Spot

/-!
# One radial hole, at any place

Its coefficients about the origin are finite sums of Bessel functions. As a function of its place it
is nearly linear over short distances, since it has no wave numbers above 1.

A few copies of this spherical orbital, the `radialHole`, stand in for the hole of any other dipole
(`Guest.lean`). The main statements are `norm_radialHole_sub` and `inner_radialHole`.
-/

open MeasureTheory Real Finset Numerics Jellium.Math Jellium.Kick Jellium.Dipoles
open Jellium.Sharp.Sea
open Complex (I)
open scoped Shortcuts ComplexConjugate ComplexInnerProductSpace

noncomputable section

namespace Jellium.Sharp.Modes

/-- This carries a function from the origin to `y`. -/
def carry (y : Space) : Op := transport (.constVAdd ℝ Space y)

/-- The number with these real and imaginary parts, conjugated `e` times. -/
def ofParts (e : ℕ) (x : ℕ → ℝ) : ℂ := ⟨x 0, (-1) ^ e * x 1⟩

/-- The radial hole of the data about the point `y`, conjugated `e` times. -/
def radialHole (e : ℕ) (y : Space) : Orbital :=
  carry y <| ∑ s ∈ range mode_radial_terms, conj (ofParts e (mode_radial · s)) • basis 0 0 s 0

variable {v w : Orbital} {g g' : Space → ℂ} {e l j L : ℕ} {m : ℤ} {a b c r : ℝ}

theorem norm_ofParts_sq (x : ℕ → ℝ) : ‖ofParts e x‖ ^ 2 = x 0 ^ 2 + x 1 ^ 2 := by
  simp [ofParts, Complex.sq_norm, ← sq, mul_pow, pow_right_comm _ e]

theorem sphY_constant (ω : Dir) : sphY 0 0 ω = 1 := by simp [sphY_zero, zonal, legendre, gegenbauer]

/-! ### Plane waves -/

/-- An arc is close to its chord, because `x² / 2 + cos x` is convex. -/
theorem norm_cis_sub_mean (ha : 0 ≤ a) (hb : 0 ≤ b) (one : a + b = 1) (x y : ℝ) :
    ‖cis (a * x + b * y) - (a * cis x + b * cis y)‖ ≤ (x - y) ^ 2 / 8 := by
  have convex : ConvexOn ℝ .univ fun x => x ^ 2 / 2 + cos x :=
    Monotone.convexOn_univ_of_deriv (by fun_prop) fun x y le => by
      --> le : x ≤ y  ⊢ deriv (fun x => x ^ 2 / 2 + cos x) x ≤ deriv (fun x => x ^ 2 / 2 + cos x) y
      have (x : ℝ) := (((hasDerivAt_pow 2 x).div_const 2).fun_add (hasDerivAt_cos x)).deriv
      --> this : ∀ (x : ℝ), deriv (fun i => i ^ 2 / 2 + cos i) x = ↑2 * x ^ (2 - 1) / 2 + -sin x
      rw [this, this]
      --> ⊢ ↑2 * x ^ (2 - 1) / 2 + -sin x ≤ ↑2 * y ^ (2 - 1) / 2 + -sin y
      grind [abs_sin_sub_sin_le y x]
  have polar (z : ℂ) : ∃ φ, ‖z‖ = (z * cis φ).re :=
    ⟨-z.arg, by nth_rw 2 [← z.norm_mul_exp_arg_mul_I]; rw [← cis, mul_assoc, ← cis_add]; /-> z : ℂ  ⊢ ‖z‖ = (↑‖z‖ * cis (z.arg + -z.arg)).re -/ simp⟩
  obtain ⟨φ, e⟩ := polar (cis (a * x + b * y) - (a * cis x + b * cis y))
  --> φ : ℝ
  --> e : ‖cis (a * x + b * y) - (↑a * cis x + ↑b * cis y)‖ = ((cis (a * x + b * y) - (↑a * cis x + ↑b * cis y)) * cis φ).re
  have := convex.2 (Set.mem_univ (x + φ)) (Set.mem_univ (y + φ)) ha hb one
  --> this : (fun x => x ^ 2 / 2 + cos x) (a • (x + φ) + b • (y + φ)) ≤ a • (fun x => x ^ 2 / 2 + cos x) (x + φ) + b • (fun x => x ^ 2 / 2 + cos x) (y + φ)
  obtain rfl := eq_sub_of_add_eq one
  --> ha : 0 ≤ 1 - b;  one : 1 - b + b = 1
  --> e : ‖cis ((1 - b) * x + b * y) - (↑(1 - b) * cis x + ↑b * cis y)‖ = ((cis ((1 - b) * x + b * y) - (↑(1 - b) * cis x + ↑b * cis y)) * cis φ).re
  --> this : (fun x => x ^ 2 / 2 + cos x) ((1 - b) • (x + φ) + b • (y + φ)) ≤ (1 - b) • … + …
  --> ⊢ ‖cis ((1 - b) * x + b * y) - (↑(1 - b) * cis x + ↑b * cis y)‖ ≤ (x - y) ^ 2 / 8
  rw [show (1 - b) • (x + φ) + b • (y + φ) = (1 - b) * x + b * y + φ by simp; ring] at this
  --> this : (fun x => x ^ 2 / 2 + cos x) ((1 - b) * x + b * y + φ) ≤ …
  rw [e, sub_mul, add_mul, mul_assoc, mul_assoc, ← cis_add, ← cis_add, ← cis_add]
  --> ⊢ (cis ((1 - b) * x + b * y + φ) - (↑(1 - b) * cis (x + φ) + ↑b * cis (y + φ))).re ≤ (x - y) ^ 2 / 8
  simp only [cis, Complex.sub_re, Complex.add_re, Complex.re_ofReal_mul,
    Complex.exp_ofReal_mul_I_re, smul_eq_mul] at this ⊢
  --> this : ((1 - b) * x + b * y + φ) ^ 2 / 2 + cos ((1 - b) * x + b * y + φ) ≤ (1 - b) * ((x + φ) ^ 2 / 2 + cos (x + φ)) + b * ((y + φ) ^ 2 / 2 + cos (y + φ))
  --> ⊢ cos ((1 - b) * x + b * y + φ) - ((1 - b) * cos (x + φ) + b * cos (y + φ)) ≤ (x - y) ^ 2 / 8
  linarith [sq_nonneg ((1 - 2 * b) * (x - y))]

theorem hasHat_carry (h : HasHat v g) (y : Space) :
    HasHat (carry y v) fun k => cis (inner ℝ y k) * g k :=
  have top : MemLp (fun k => cis (inner ℝ y k)) ⊤ := memLp_top_of_bound (by fun_prop) 1 (by simp)
  ⟨h.integrable.mul_of_top_right top,
    h.memLp.of_le (top.aestronglyMeasurable.mul h.integrable.1) (by simp),
    (h.is.transport _).congr fun z => by
      --> ⊢ hat g ((AffineIsometryEquiv.constVAdd ℝ Space y).symm z) = hat (fun k => cis (inner ℝ y k) * g k) z
      change hat g (-y + z) = _
      --> ⊢ hat g (-y + z) = hat (fun k => cis (inner ℝ y k) * g k) z
      simp only [hat, ← mul_assoc, fourierWave, ← cis.eq_1, ← cis_add, inner_add_left,
        inner_neg_left, neg_add_rev, neg_neg]⟩

/-- By Plancherel's theorem, amplitudes that are smaller on each sphere give a smaller norm. -/
theorem norm_le_of_hats (h : HasHat v g) (h' : HasHat w g') (pos : 0 ≤ c)
    (le : ∀ q > (0 : ℝ), ∫ ω, ‖g (q • ω)‖ ^ 2 ∂𝕊 ≤ c ^ 2 * ∫ ω, ‖g' (q • ω)‖ ^ 2 ∂𝕊) :
    ‖v‖ ≤ c * ‖w‖ := by
  have square {v g} (h : HasHat v g) : ‖v‖ ^ 2 = 4 * π / 3 * ∫ k, ‖g k‖ ^ 2 :=
    Complex.ofReal_injective <| by
      --> h✝ : HasHat v✝ g✝
      --> le : ∀ q > 0, ∫ (ω : Dir), ‖g✝ (q • ↑ω)‖ ^ 2 ∂𝕊 ≤ c ^ 2 * ∫ (ω : Dir), ‖g' (q • ↑ω)‖ ^ 2 ∂𝕊
      --> ⊢ ↑(‖v‖ ^ 2) = ↑(4 * π / 3 * ∫ (k : Space), ‖g k‖ ^ 2)
      simpa [Complex.conj_mul', ← integral_complex_ofReal] using h.inner h
  have left := integral_polar h.memLp.norm.integrable_sq
  --> left : IntegrableOn (fun r => r ^ 2 • ∫ (n : Dir), ‖g (r • ↑n)‖ ^ 2 ∂𝕊) (Set.Ioi 0) volume ∧ ∫ (x : Space), ‖g x‖ ^ 2 = (4 * π) • ∫ (r : ℝ) in Set.Ioi 0, r ^ 2 • ∫ (n : Dir), ‖g (r • ↑n)‖ ^ 2 ∂𝕊
  have right := integral_polar (h'.memLp.norm.integrable_sq.const_mul (c ^ 2))
  --> right : IntegrableOn (fun r => r ^ 2 • ∫ (n : Dir), c ^ 2 * ‖g' (r • ↑n)‖ ^ 2 ∂𝕊) (Set.Ioi 0) volume ∧ ∫ (x : Space), c ^ 2 * ‖g' x‖ ^ 2 = (4 * π) • ∫ (r : ℝ) in Set.Ioi 0, r ^ 2 • ∫ (n : Dir), c ^ 2 * ‖g' (r • ↑n)‖ ^ 2 ∂𝕊
  refine le_of_sq_le_sq ?_ (by positivity)
  --> ⊢ ‖v‖ ^ 2 ≤ (c * ‖w‖) ^ 2
  rw [mul_pow, square h, square h', mul_left_comm, ← integral_const_mul (c ^ 2), left.2, right.2]
  --> ⊢ 4 * π / 3 * (4 * π) • ∫ (r : ℝ) in Set.Ioi 0, r ^ 2 • ∫ (n : Dir), ‖g (r • ↑n)‖ ^ 2 ∂𝕊 ≤ 4 * π / 3 * (4 * π) • ∫ (r : ℝ) in Set.Ioi 0, r ^ 2 • ∫ (n : Dir), c ^ 2 * ‖g' (r • ↑n)‖ ^ 2 ∂𝕊
  gcongr _ * _ • ?_
  --> ⊢ ∫ (r : ℝ) in Set.Ioi 0, r ^ 2 • ∫ (n : Dir), ‖g (r • ↑n)‖ ^ 2 ∂𝕊 ≤ ∫ (r : ℝ) in Set.Ioi 0, r ^ 2 • ∫ (n : Dir), c ^ 2 * ‖g' (r • ↑n)‖ ^ 2 ∂𝕊
  exact setIntegral_mono_on left.1 right.1 measurableSet_Ioi
    fun q hq => by grw [le q hq, integral_const_mul]

/-- Most waves cross a segment obliquely, so that they bend less along it. -/
theorem integral_bend_le (pos : 0 ≤ a) (x : Space) :
    ∫ ω, (a + inner ℝ x ω ^ 2 / 8) ^ 2 ∂𝕊 ≤ (a + 0.056 * ‖x‖ ^ 2) ^ 2 := by
  obtain ⟨n, e⟩ := exists_dir x
  --> n : Dir;  e : ‖x‖ • ↑n = x
  have := integral_dir_inner (f := fun c => ((a + (‖x‖ * c) ^ 2 / 8) ^ 2 : ℝ)) (by fun_prop) n
  --> this : ∫ (n_1 : Dir), ↑((a + (‖x‖ * inner ℝ ↑n ↑n_1) ^ 2 / 8) ^ 2) ∂𝕊 = ∫ (c : ℝ), ↑((a + (‖x‖ * c) ^ 2 / 8) ^ 2) ∂heightMeasure
  rw [integral_height, integral_complex_ofReal, intervalIntegral.integral_ofReal] at this
  --> this : ↑(∫ (x_1 : Dir), (a + (‖x‖ * inner ℝ ↑n ↑x_1) ^ 2 / 8) ^ 2 ∂𝕊) = ↑(∫ (x_1 : ℝ) in -1..1, (a + (‖x‖ * x_1) ^ 2 / 8) ^ 2) / 2
  simp only [← real_inner_smul_left, e] at this
  --> this : ↑(∫ (x_1 : Dir), (a + inner ℝ x ↑x_1 ^ 2 / 8) ^ 2 ∂𝕊) = …
  norm_cast at this
  --> this : ∫ (x_1 : Dir), (a + inner ℝ x ↑x_1 ^ 2 / 8) ^ 2 ∂𝕊 = (∫ (x_1 : ℝ) in ↑(Int.negSucc 0)..1, (a + (‖x‖ * x_1) ^ 2 / 8) ^ 2) / 2
  rw [this]
  --> ⊢ (∫ (x_1 : ℝ) in ↑(Int.negSucc 0)..1, (a + (‖x‖ * x_1) ^ 2 / 8) ^ 2) / 2 ≤ (a + 56e-3 * ‖x‖ ^ 2) ^ 2
  simp (disch := exact Continuous.intervalIntegrable (by fun_prop) ..) only [add_sq, div_pow,
    mul_pow, ← pow_mul, intervalIntegral.integral_add]
  --> ⊢ (((∫ (x : ℝ) in ↑(Int.negSucc 0)..1, a ^ 2) + ∫ (x_1 : ℝ) in ↑(Int.negSucc 0)..1, 2 * a * (‖x‖ ^ 2 * x_1 ^ 2 / 8)) + ∫ (x_1 : ℝ) in ↑(Int.negSucc 0)..1, ‖x‖ ^ (2 * 2) * x_1 ^ (2 * 2) / 8 ^ 2) / 2 ≤ a ^ 2 + 2 * a * (56e-3 * ‖x‖ ^ 2) + 56e-3 ^ 2 * ‖x‖ ^ (2 * 2)
  norm_num
  --> ⊢ (2 * a ^ 2 + 2 * a * (‖x‖ ^ 2 * (2 / 3) / 8) + ‖x‖ ^ 4 * (2 / 5) / 64) / 2 ≤ a ^ 2 + 2 * a * (7 / 125 * ‖x‖ ^ 2) + 49 / 15625 * ‖x‖ ^ 4
  nlinarith only [mul_nonneg pos (sq_nonneg ‖x‖), sq_nonneg (‖x‖ ^ 2)]

/-- **The hole between two points** is nearly the mean of those at both. -/
theorem norm_radialHole_sub (ha : 0 ≤ a) (hb : 0 ≤ b) (one : a + b = 1) (y p q : Space) :
    ‖radialHole e y - ((a : ℂ) • radialHole e p + (b : ℂ) • radialHole e q)‖ ≤
      (‖y - (a • p + b • q)‖ + 0.056 * ‖p - q‖ ^ 2) * ‖radialHole e y‖ := by
  have hat := hasHat_carry (.sum (s := range mode_radial_terms) fun s _ =>
    (hasHat_basis (c := 0) (l := 0) (j := s) (m := 0) le_rfl).smul
      (conj (ofParts e (mode_radial · s))))
  --> hat : ∀ (y : Space), HasHat ((carry y) (∑ i ∈ range mode_radial_terms, (starRingEnd ℂ) (ofParts e fun x => mode_radial x i) • basis 0 0 i 0)) fun k => cis (inner ℝ y k) * ∑ i ∈ range mode_radial_terms, (starRingEnd ℂ) (ofParts e fun x => mode_radial x i) * panelHat 0 0 0 (sea_profile 0 0 i) k
  simp only [← radialHole.eq_1] at hat
  --> hat : ∀ (y : Space), HasHat (radialHole e y) …
  refine le_of_eq_of_le (congrArg _ (by simp [Fin.sum_univ_three]; abel)) <|
    norm_le_of_hats (.sum (s := univ) fun i _ => (hat (![y, p, q] i)).smul (![1, -a, -b] i)) (hat y)
      (by positivity) fun k pos => ?_
  -- On each sphere, the radial hole has a constant amplitude.
  --> k : ℝ;  pos : k > 0
  --> ⊢ ∫ (ω : Dir), ‖∑ i, ↑(![1, -a, -b] i) * (cis (inner ℝ (![y, p, q] i) (k • ↑ω)) * ∑ i ∈ range mode_radial_terms, (starRingEnd ℂ) (ofParts e fun x => mode_radial x i) * panelHat 0 0 0 (sea_profile 0 0 i) (k • ↑ω))‖ ^ 2 ∂𝕊 ≤ … ^ 2 * ∫ (ω : Dir), ‖cis (inner ℝ y (k • ↑ω)) * ∑ i ∈ range mode_radial_terms, (starRingEnd ℂ) (ofParts e fun x => mode_radial x i) * panelHat 0 0 0 (sea_profile 0 0 i) (k • ↑ω)‖ ^ 2 ∂𝕊
  simp only [panelHat_smul pos, sphY_constant]
  by_cases low : k ∈ panel 0
  swap; /-> low : k ∉ panel 0  ⊢ (long) -/ · simp [low]
  --> low : k ∈ panel 0  ⊢ (long)
  generalize (∑ s ∈ range mode_radial_terms, _ : ℂ) = z
  --> z : ℂ
  --> ⊢ ∫ (ω : Dir), ‖∑ x, ↑(![1, -a, -b] x) * (cis (inner ℝ (![y, p, q] x) (k • ↑ω)) * z)‖ ^ 2 ∂𝕊 ≤ … * ∫ (ω : Dir), ‖cis (inner ℝ y (k • ↑ω)) * z‖ ^ 2 ∂𝕊
  simp only [← mul_assoc, ← sum_mul, norm_mul, norm_cis, one_mul, mul_pow, integral_mul_const]
  --> ⊢ (∫ (a_1 : Dir), ‖∑ i, ↑(![1, -a, -b] i) * cis (inner ℝ (![y, p, q] i) (k • ↑a_1))‖ ^ 2 ∂𝕊) * ‖z‖ ^ 2 ≤ … * ∫ (ω : Dir), ‖z‖ ^ 2 ∂𝕊
  grw [integral_const, probReal_univ, one_smul, ← integral_bend_le (norm_nonneg _)]
  --> ⊢ … ≤ (∫ (ω : Dir), (‖y - (a • p + b • q)‖ + inner ℝ (p - q) ↑ω ^ 2 / 8) ^ 2 ∂𝕊) * ‖z‖ ^ 2
  gcongr ?_ * _
  --> ⊢ ∫ (a_1 : Dir), … ∂𝕊 ≤ ∫ (ω : Dir), … ∂𝕊
  refine integral_mono integrable_dirs integrable_dirs
    fun ω => pow_le_pow_left₀ (norm_nonneg _) ?_ 2
  --> ω : Dir
  --> ⊢ ‖∑ i, ↑(![1, -a, -b] i) * cis (inner ℝ (![y, p, q] i) (k • ↑ω))‖ ≤ ‖y - (a • p + b • q)‖ + inner ℝ (p - q) ↑ω ^ 2 / 8
  have slow (x : Space) : |inner ℝ x (k • ω)| ≤ |inner ℝ x ω| := by
    grw [inner_smul_right, abs_mul, abs_of_pos pos, low.2.le]; /-> ⊢ (↑0 + 1) * |inner ℝ x ↑ω| ≤ |inner ℝ x ↑ω| -/ simp
  grw [← ω.abs_inner_le, ← sq_abs, ← slow, ← slow, sq_abs, inner_sub_left, inner_sub_left,
    ← norm_cis_sub_mean ha hb one, ← norm_cis_sub_cis_le, ← norm_add_le]
  --> ⊢ … ≤ ‖cis (inner ℝ y (k • ↑ω)) - cis (inner ℝ (a • p + b • q) (k • ↑ω)) + (cis (a * inner ℝ p (k • ↑ω) + b * inner ℝ q (k • ↑ω)) - (↑a * cis (inner ℝ p (k • ↑ω)) + ↑b * cis (inner ℝ q (k • ↑ω))))‖
  exact le_of_eq (congrArg _ (by simp [Fin.sum_univ_three, inner_add_left, inner_smul_left]; /-> ⊢ cis (inner ℝ y (k • ↑ω)) + -(↑a * cis (inner ℝ p (k • ↑ω))) + -(↑b * cis (inner ℝ q (k • ↑ω))) = cis (inner ℝ y (k • ↑ω)) - … -/ ring))

/-! ### Coefficients -/

theorem norm_radialHole (y : Space) :
    ‖radialHole e y‖ =
      √(∑ s ∈ range mode_radial_terms, (mode_radial 0 s ^ 2 + mode_radial 1 s ^ 2)) := by
  rw [radialHole, carry, norm_transport,
    norm_combination (orthonormal_iff_ite.2 fun _ _ => by simp [inner_basis])]
  --> ⊢ (rss (range mode_radial_terms) fun s => (starRingEnd ℂ) (ofParts e fun x => mode_radial x s)) = …
  simp [rss, norm_ofParts_sq]

/-- A motion only changes the centre of a radial function. -/
theorem transport_radialHole (T : RigidMotion) (y : Space) :
    transport T (radialHole e y) = radialHole e (T y) := by
  simp only [radialHole, map_sum, map_smul]
  --> ⊢ ∑ x ∈ range mode_radial_terms, (starRingEnd ℂ) (ofParts e fun x_1 => mode_radial x_1 x) • (transport T) ((carry y) (basis 0 0 x 0)) = ∑ x ∈ range mode_radial_terms, (starRingEnd ℂ) (ofParts e fun x_1 => mode_radial x_1 x) • (carry (T y)) (basis 0 0 x 0)
  refine sum_congr rfl fun s _ => congrArg _ ?_
  --> s : ℕ;  x✝ : s ∈ range mode_radial_terms
  --> ⊢ (transport T) ((carry y) (basis 0 0 s 0)) = (carry (T y)) (basis 0 0 s 0)
  have is := (hasHat_basis (c := 0) (l := 0) (j := s) (m := 0) le_rfl).is.congr
    (g := fun z => radial 0 0 (sea_profile 0 0 s) ‖z‖) <| forall_polar fun r pos ω => by
      --> r : ℝ;  pos : 0 ≤ r;  ω : Dir
      --> ⊢ hat (panelHat 0 0 0 (sea_profile 0 0 s)) (r • ↑ω) = ↑(radial 0 0 (sea_profile 0 0 s) ‖r • ↑ω‖)
      simp [hat_panelHat, continuous_profile, sphY_constant, abs_of_nonneg pos, Dir.norm_smul]
  --> is : HasValues (basis 0 0 s 0) fun z => ↑(radial 0 0 (sea_profile 0 0 s) ‖z‖)
  refine ((is.transport _).transport T).unique (is.transport _) fun z => ?_
  --> z : Space
  --> ⊢ ↑(radial 0 0 (sea_profile 0 0 s) ‖(AffineIsometryEquiv.constVAdd ℝ Space y).symm ((AffineIsometryEquiv.symm T) z)‖) = ↑(radial 0 0 (sea_profile 0 0 s) ‖(AffineIsometryEquiv.constVAdd ℝ Space (T y)).symm z‖)
  congr 2
  --> ⊢ ‖(AffineIsometryEquiv.constVAdd ℝ Space y).symm ((AffineIsometryEquiv.symm T) z)‖ = ‖(AffineIsometryEquiv.constVAdd ℝ Space (T y)).symm z‖
  change ‖-y + _‖ = ‖-T y + z‖
  --> ⊢ ‖-y + (AffineIsometryEquiv.symm T) z‖ = ‖-T y + z‖
  simp only [neg_add_eq_sub, ← dist_eq_norm, ← T.dist_map _ y, T.apply_symm_apply]

/-- The overlap of a shifted spherical orbital with any other of Zernike's. The product of their
profiles is again a polynomial in `1 - q²`, and Sonine's integral applies. -/
theorem inner_carry_basis (hm : m.natAbs ≤ l) (pos : 0 < r) (s : ℕ) (ω : Dir) :
    ⟪carry (r • ω) (basis 0 0 s 0), basis 0 l j m⟫ =
      I ^ l * sphY l m ω * (√(2 * (l + 2 * j : ℕ) + 3) * √(4 * s + 3) *
        ∑ i ∈ range (j + 1), ∑ k ∈ range (s + 1),
          sea_jacobi l j i * sea_jacobi 0 s k * (i + k).choose i *
            (up_bessel (l + (i + k) + 1) r / r ^ (i + k + 1)) : ℝ) := by
  let P (q : ℝ) := √(4 * (0 + 2 * s : ℕ) + 6) *
    (∑ k ∈ range (s + 1), sea_jacobi 0 s k * ((1 - q ^ 2) / 2) ^ k / k.factorial) *
    sea_profile 0 l j q
  have product : ∀ k,
      conj (panelHat 0 0 0 (sea_profile 0 0 s) k) * panelHat 0 l m (sea_profile 0 l j) k =
        (√1.5 / (4 * π) : ℝ) * panelHat 0 l m P k := forall_polar fun q nonneg ω => by
    --> q : ℝ;  nonneg : 0 ≤ q
    --> ⊢ (starRingEnd ℂ) (panelHat 0 0 0 (sea_profile 0 0 s) (q • ↑ω)) * panelHat 0 l m (sea_profile 0 l j) (q • ↑ω) = ↑(√1.5 / (4 * π)) * panelHat 0 l m P (q • ↑ω)
    obtain rfl | pos := nonneg.eq_or_lt
    --> nonneg : 0 ≤ 0
    --> ⊢ (starRingEnd ℂ) (panelHat 0 0 0 (sea_profile 0 0 s) (0 • ↑ω)) * panelHat 0 l m (sea_profile 0 l j) (0 • ↑ω) = ↑(√1.5 / (4 * π)) * panelHat 0 l m P (0 • ↑ω)
    · simp [panelHat]
    --> pos : 0 < q
    simp only [panelHat_smul pos, sphY_constant, mul_one, Complex.conj_ofReal, ← mul_assoc,
      ← Complex.ofReal_mul, Set.indicator, P]
    --> ⊢ ↑((-1) ^ 0 * (√1.5 / (4 * π)) * ((if q ∈ panel 0 then sea_profile 0 0 s q else 0) / q) * (-1) ^ l * (√1.5 / (4 * π)) * ((if q ∈ panel 0 then sea_profile 0 l j q else 0) / q)) * sphY l m ↑ω = ↑(√1.5 / (4 * π) * (-1) ^ l * (√1.5 / (4 * π)) * ((if q ∈ panel 0 then (√(4 * ↑(0 + 2 * s) + 6) * ∑ k ∈ range (s + 1), sea_jacobi 0 s k * ((1 - q ^ 2) / 2) ^ k / ↑k.factorial) * sea_profile 0 l j q else 0) / q)) * sphY l m ↑ω
    congr 2; split_ifs
    --> h✝ : q ∈ panel 0
    --> ⊢ (-1) ^ 0 * (√1.5 / (4 * π)) * (sea_profile 0 0 s q / q) * (-1) ^ l * (√1.5 / (4 * π)) * (sea_profile 0 l j q / q) = … * (… / q)
    exacts [by rw [sea_profile, ite_eq_left rfl]; field, by simp]
  have := hat_panelHat (c := 0) (p := P) hm (by fun_prop) r ω
  --> this : hat (panelHat 0 l m P) (r • ↑ω) = I ^ l * ↑(radial 0 l P r) * sphY l m ↑ω
  simp only [hat, fourierWave, ← cis.eq_1] at this
  --> this : ∫ (x : Space), cis (-inner ℝ (r • ↑ω) x) * panelHat 0 l m P x = I ^ l * ↑(radial 0 l P r) * sphY l m ↑ω
  simp only [(hasHat_carry (hasHat_basis (m := 0) (l := 0) le_rfl) _).inner (hasHat_basis hm),
    map_mul, conj_cis, mul_assoc (cis _), product, mul_left_comm (cis _), integral_const_mul, this]
  --> ⊢ 4 * ↑π / 3 * (↑(√1.5 / (4 * π)) * (I ^ l * ↑(radial 0 l P r) * sphY l m ↑ω)) = …
  trans I ^ l * sphY l m ω * (√1.5 / 3 * radial 0 l P r : ℝ)
  --> ⊢ … = I ^ l * sphY l m ↑ω * ↑(√1.5 / 3 * radial 0 l P r)
  · push_cast; /-> ⊢ 4 * ↑π / 3 * (↑√1.5 / (4 * ↑π) * …) = I ^ l * sphY l m ↑ω * (↑√1.5 / 3 * ↑(radial 0 l P r)) -/ field
  -- We compare the two double sums term by term.
  --> ⊢ I ^ l * sphY l m ↑ω * ↑(√1.5 / 3 * radial 0 l P r) = …
  congr 2
  --> ⊢ √1.5 / 3 * radial 0 l P r = … * …
  simp only [radial, P, sea_profile, ite_true, mul_sum, sum_mul]
  rw [← sum_product']
  simp only [← sum_product']
  rw [integral_finsetSum _ fun _ _ => integrableOn_panel, mul_sum, mul_sum]
  refine sum_congr rfl fun ⟨i, k⟩ _ => ?_
  --> x✝¹ : ℕ × ℕ;  i k : ℕ;  x✝ : (i, k) ∈ range (j + 1) ×ˢ range (s + 1)  ⊢ (long)
  have roots : √(2 * (l + 2 * j : ℕ) + 3) * √(4 * s + 3) =
      √1.5 ^ 2 / 3 * √(4 * (l + 2 * j : ℕ) + 6) * √(4 * (0 + 2 * s : ℕ) + 6) := by
    rw [← sq_eq_sq₀ (by positivity) (by positivity)]
    --> ⊢ (√(2 * ↑(l + 2 * j) + 3) * √(4 * ↑s + 3)) ^ 2 = (… * √(4 * ↑(0 + 2 * s) + 6)) ^ 2
    simp (disch := positivity) only [mul_pow, sq_sqrt]
    --> ⊢ (2 * ↑(l + 2 * j) + 3) * (4 * ↑s + 3) = (1.5 / 3) ^ 2 * (4 * ↑(l + 2 * j) + 6) * (4 * ↑(0 + 2 * s) + 6)
    push_cast
    --> ⊢ (2 * (↑l + 2 * ↑j) + 3) * (4 * ↑s + 3) = (1.5 / 3) ^ 2 * (4 * (↑l + 2 * ↑j) + 6) * (4 * (0 + 2 * ↑s) + 6)
    ring
  rw [roots, up_bessel_eq pos, bessel,
    ← (inv_mul_eq_iff_eq_mul₀ (by positivity)).2 (integral_sonine l (i + k) r),
    intervalIntegral.integral_of_le zero_le_one, integral_Ioc_eq_integral_Ioo, Nat.cast_add_choose]
  simp only [← integral_const_mul, ← integral_div, show panel 0 = .Ioo 0 1 by simp [panel], bessel,
    div_pow]
  congr! 2; field

/-- **The coefficients of the radial hole**, in any direction from the origin. -/
theorem inner_radialHole (hm : m.natAbs ≤ l) (pos : 0 < r) (ω : Dir) :
    ⟪radialHole e (r • ω), basis 0 l j m⟫ =
      (-1) ^ (e * l) * ofParts e (mode_spot r · l j) / √(2 * l + 1) * sphY l m ω := by
  have turns (s : ℕ) :
      letI part (n : ℕ) : ℝ := (-1) ^ ((n + 1) / 2) * mode_radial (n % 2) s
      I ^ l * (mode_radial 0 s + (-1) ^ e * mode_radial 1 s * I) =
        (-1) ^ (e * l) * (part l + (-1) ^ e * part (l + 3) * I) := by
    obtain ⟨k, rfl | rfl⟩ := l.even_or_odd' <;> obtain σ | σ := neg_one_pow_eq_or ℂ e <;>
      simp [add_assoc, Nat.mul_add_div, pow_add, pow_mul, σ] <;> grind [Complex.I_sq]
  rw [div_mul_eq_mul_div, eq_div_iff (by norm_cast; /-> ⊢ ¬√↑(2 * l + 1) = 0 -/ positivity)]
  --> ⊢ … * ↑√(2 * ↑l + 1) = … * sphY l m ↑ω
  simp only [radialHole, map_sum, map_smul, sum_inner, inner_smul_left, Complex.conj_conj,
    inner_carry_basis hm pos, ofParts, Complex.mk_eq_add_mul_I, mode_spot,
    mul_sum (range mode_radial_terms), Complex.ofReal_sum, sum_mul (range mode_radial_terms),
    ← sum_add_distrib]
  refine sum_congr rfl fun s _ => ?_
  --> s : ℕ;  x✝ : s ∈ range mode_radial_terms  ⊢ (long)
  generalize (√_ * √_ * _ : ℝ) = x
  --> x : ℝ
  --> ⊢ (↑(mode_radial 0 s) + ↑((-1) ^ e * mode_radial 1 s) * I) * (I ^ l * sphY l m ↑ω * ↑x) * ↑√(2 * ↑l + 1) = (-1) ^ (e * l) * (↑(√(2 * ↑l + 1) * ((-1) ^ ((l + 3 * 0 + 1) / 2) * mode_radial ((l + 3 * 0) % 2) s * x)) + ↑((-1) ^ e * (√(2 * ↑l + 1) * ((-1) ^ ((l + 3 * 1 + 1) / 2) * mode_radial ((l + 3 * 1) % 2) s * x))) * I) * sphY l m ↑ω
  linear_combination (norm := (push_cast; ring_nf)) x * sphY l m ω * √(2 * l + 1) * turns s

theorem norm_lowProj_radialHole (pos : 0 < r) (ω : Dir) :
    ‖lowProj L (radialHole e (r • ω))‖ ^ 2 =
      ∑ x ∈ labels L, (mode_spot r 0 x.1 x.2 ^ 2 + mode_spot r 1 x.1 x.2 ^ 2) := by
  rw [norm_lowProj_of_tilted ω _ fun _ _ _ hm => inner_radialHole hm pos ω]
  --> ⊢ ∑ x ∈ labels L, (2 * ↑x.fst + 1) * ‖((-1) ^ (e * x.fst) * ofParts e fun x_1 => mode_spot r x_1 x.fst x.snd) / ↑√(2 * ↑x.fst + 1)‖ ^ 2 = …
  congr! 1
  --> x✝ : Label;  a✝ : x✝ ∈ labels L
  --> ⊢ (2 * ↑x✝.fst + 1) * ‖((-1) ^ (e * x✝.fst) * ofParts e fun x => mode_spot r x x✝.fst x✝.snd) / ↑√(2 * ↑x✝.fst + 1)‖ ^ 2 = mode_spot r 0 x✝.fst x✝.snd ^ 2 + mode_spot r 1 x✝.fst x✝.snd ^ 2
  rw [norm_div, div_pow, Complex.norm_of_nonneg (sqrt_nonneg _), sq_sqrt (by positivity)]
  --> ⊢ (2 * ↑x✝.fst + 1) * (‖(-1) ^ (e * x✝.fst) * …‖ ^ 2 / (2 * ↑x✝.fst + 1)) = …
  simp [norm_ofParts_sq, field]

end Jellium.Sharp.Modes

end

end Jellium.Upper.Sharp.Modes.Spot

section Jellium.Upper.Sharp.Modes.Guest

/-!
# The hole of another dipole

We call that dipole a *guest*. Its hole is nearly a combination of the radial hole of `Spot.lean`
and its conjugate, placed at a few *beads* on the guest's axis. The modes are made to leave very
little of a radial hole nearby, so only the error of this combination meets the norm of their rest.
The main statement is `GuestChecks.near_beadSum`.
-/

open Real Finset Numerics Jellium.Math Jellium.Kick Jellium.Dipoles Jellium.Sharp.Sea
open Complex (I)
open scoped Shortcuts ComplexConjugate ComplexInnerProductSpace

noncomputable section

namespace Jellium.Sharp.Modes

/-- The assertions of `Guests.py`. -/
structure GuestChecks : Prop where
  /-- No bead lies at the origin, and its share bounds the moduli of its two amounts. -/
  beads : ∀ a < mode_shells, ∀ s < mode_beads a, 0 < |mode_height a s| ∧
    ∑ e ∈ range 2, √(mode_amount 0 a s e ^ 2 + mode_amount 1 a s e ^ 2) ≤ mode_share a s / 1024
  /-- The radial hole has at most the norm 1. -/
  unit : ∑ s ∈ range mode_radial_terms, (mode_radial 0 s ^ 2 + mode_radial 1 s ^ 2) ≤ 1
  /-- The table `mode_ring` finds the ring of each radius. -/
  rings : ∀ f < mode_families, ∀ n < mode_last_edge + 1,
    0 < mode_sectors f ∧ mode_is_ring f n (mode_ring f n) = 1

/-- The combination that stands for the conjugate upper hole of shell `a`. -/
def beadSum (a : ℕ) : Orbital :=
  ∑ s ∈ range (mode_beads a), ∑ e ∈ range 2,
    conj (ofParts 0 (mode_amount · a s e)) • radialHole e (onAxis (mode_height a s))

variable {a e l j L : ℕ} {z : ℝ}

/-! ### Coefficients of the order 0 -/

theorem norm_orderProj_sq (v : Orbital) :
    ‖orderProj L 0 v‖ ^ 2 =
      ∑ l ∈ range L, ∑ j ∈ range ((L + 1 - l) / 2), ‖⟪v, basis 0 l j 0⟫‖ ^ 2 := by
  rw [orderProj, norm_dyads_apply (orthonormal_lowVec 0), Math.rss_sq, labels, sum_sigma]
  --> ⊢ ∑ a ∈ range (L - Int.natAbs 0), ∑ s ∈ range ((L - Int.natAbs 0 + 1 - a) / 2), ‖⟪lowVec 0 ⟨a, s⟩, v⟫‖ ^ 2 = …
  simp [lowVec, norm_inner_symm v]

/-- The coefficients of the radial hole at any height `z` on the axis, above or below the origin. -/
theorem inner_radialHole_onAxis (pos : 0 < |z|) :
    ⟪radialHole e (onAxis z), basis 0 l j 0⟫ =
      ((-1) ^ (e * l) : ℝ) * ofParts e fun part => mode_spot |z| part l j * (z / |z|) ^ l := by
  have unit : |(z / |z|)| = 1 := by rw [abs_div, abs_abs, div_self pos.ne']
  let ω : Dir := ⟨onAxis (z / |z|), by simpa [norm_onAxis]⟩
  have pole : legendre l (z / |z|) = (z / |z|) ^ l := by
    obtain e | e := eq_or_eq_neg_of_abs_eq unit <;>
      simp [e, legendre, gegenbauer_neg, gegenbauer_one]
  have : (√(2 * l + 1) : ℂ) ≠ 0 := by norm_cast; positivity
  rw [show onAxis z = |z| • ω.1 by ext; /-> i✝ : Fin 3  ⊢ (onAxis z).ofLp i✝ = (|z| • ↑ω).ofLp i✝ -/ simp [ω, onAxis, mul_div_cancel₀ _ pos.ne'],
    inner_radialHole (by simp) pos, sphY_zero]
  --> ⊢ ((-1) ^ (e * l) * ofParts e fun x => mode_spot |z| x l j) / ↑√(2 * ↑l + 1) * ↑(zonal l ((↑ω).ofLp 2)) = …
  simp [ω, onAxis, zonal, pole, ofParts, Complex.mk_eq_add_mul_I, field]

/-- The coefficients of the conjugate of the table for the upper hole. -/
theorem inner_bar_holeTab (holes : HasHoles a) :
    ⟪bar (holeTab a tabHoleA 1), basis 0 l j 0⟫ =
      ofParts 0 fun part => (-1) ^ l * sea_coeff (sea_hole_table a part) 0 l j := by
  have part (e) (he : e < 2) :
      letI t := sea_hole_table a e
      ⟪bar (tableVec t), basis 0 l j 0⟫ = (-1) ^ l * sea_coeff t 0 l j := by
    have kind := holes.kind (role := e) (by omega)
    --> kind : sea_order (sea_hole_table a e) = 0 ∧ sea_first_panel (sea_hole_table a e) = 0
    have := congrArg conj (inner_lowVec_tableVec (x := ⟨l, j⟩) kind)
    --> this : (starRingEnd ℂ) ⟪lowVec ↑0 ⟨l, j⟩, tableVec (sea_hole_table a e)⟫ = (starRingEnd ℂ) ↑(sea_coeff (sea_hole_table a e) 0 (0 + ⟨l, j⟩.fst) ⟨l, j⟩.snd)
    rw [bar_tableVec kind.1, inner_inversion, inversion_basis (by simp), inner_smul_right]
    --> ⊢ (-1) ^ l * ⟪tableVec (sea_hole_table a e), basis 0 l j 0⟫ = (-1) ^ l * ↑(sea_coeff (sea_hole_table a e) 0 l j)
    simpa [lowVec]
  rw [(hasValues_holeTab a 1).conjugate.unique
    ((hasValues_tableVec (sea_hole_table a tabHoleA)).conjugate.sub
      ((hasValues_tableVec (sea_hole_table a tabHoleB)).conjugate.smul I))
    (by simp [sub_eq_add_neg])]
  --> ⊢ ⟪bar (tableVec (sea_hole_table a 0)) - I • bar (tableVec (sea_hole_table a 1)), basis 0 l j 0⟫ = …
  simp [part, ofParts, Complex.mk_eq_add_mul_I, mul_comm]

namespace GuestChecks

variable (h : GuestChecks)
include h

theorem norm_radialHole_le (y : Space) : ‖radialHole e y‖ ≤ 1 :=
  (norm_radialHole y).trans_le (sqrt_le_one.2 h.unit)

variable (ha : a < mode_shells)
include ha

/-- Bounds on an operator at each bead give a bound for their combination. -/
theorem norm_beadSum (T : Op) {c : ℕ → ℝ}
    (each : ∀ s < mode_beads a, ∀ e, ‖T (radialHole e (onAxis (mode_height a s)))‖ ≤ c s) :
    ‖T (beadSum a)‖ ≤ ∑ s ∈ range (mode_beads a), mode_share a s / 1024 * c s := by
  simp only [beadSum, map_sum, map_smul]
  --> ⊢ ‖∑ x ∈ range (mode_beads a), ∑ x_1 ∈ range 2, (starRingEnd ℂ) (ofParts 0 fun x_2 => mode_amount x_2 a x x_1) • T (radialHole x_1 (onAxis (mode_height a x)))‖ ≤ …
  refine norm_sum_le_of_le _ fun s hs => ?_
  --> s : ℕ;  hs : s ∈ range (mode_beads a)
  --> ⊢ ‖∑ x ∈ range 2, (starRingEnd ℂ) (ofParts 0 fun x_1 => mode_amount x_1 a s x) • T (radialHole x (onAxis (mode_height a s)))‖ ≤ ↑(mode_share a s) / 1024 * c s
  rw [mem_range] at hs
  --> hs : s < mode_beads a
  have := (norm_nonneg _).trans (each s hs 0)
  --> this : 0 ≤ c s
  grw [← (h.beads a ha s hs).2, sum_mul]
  --> ⊢ … ≤ ∑ i ∈ range 2, √(mode_amount 0 a s i ^ 2 + mode_amount 1 a s i ^ 2) * c s
  refine norm_sum_le_of_le _ fun e _ => ?_
  --> e : ℕ;  x✝ : e ∈ range 2
  --> ⊢ ‖(starRingEnd ℂ) (ofParts 0 fun x => mode_amount x a s e) • T (radialHole e (onAxis (mode_height a s)))‖ ≤ √(mode_amount 0 a s e ^ 2 + mode_amount 1 a s e ^ 2) * c s
  grw [norm_smul, each s hs, Complex.norm_conj, le_sqrt_of_sq_le (norm_ofParts_sq _).le]

/-- **The error of the beads.** We compare the hole's table with their low part. -/
theorem near_beadSum (holes : HasHoles a) : ‖bar (hole a 1) - beadSum a‖ ≤ mode_guest_error a := by
  let P := orderProj (mode_guest_levels a) 0
  have proj : IsStarProjection P := isStarProjection_orderProj ..
  have coeff {s e l j} (hs : s < _) := @inner_radialHole_onAxis e l j _ (h.beads a ha s hs).1
  --> coeff : ∀ {s e l j : ℕ}, s < mode_beads a → ⟪radialHole e (onAxis (mode_height a s)), basis 0 l j 0⟫ = ↑((-1) ^ (e * l)) * ofParts e fun part => mode_spot |mode_height a s| part l j * (mode_height a s / |mode_height a s|) ^ l
  rw [show bar (hole a 1) - beadSum a = bar (hole a 1) - bar (holeTab a tabHoleA 1) -
      (P (beadSum a) - bar (holeTab a tabHoleA 1)) - (1 - P) (beadSum a) by simp]
  --> ⊢ ‖bar (hole a 1) - bar (holeTab a 0 1) - (P (beadSum a) - bar (holeTab a 0 1)) - (1 - P) (beadSum a)‖ ≤ mode_guest_error a
  refine norm_sub_le_of_le
    (norm_sub_le_of_le ((norm_bar_sub ..).trans_le (holes.near (.inl rfl))) (le_sqrt_of_sq_le ?_))
    (h.norm_beadSum ha _ fun s hs e => le_sqrt_of_sq_le ?_)
  -- By Pythagoras, that distance needs only the low coefficients and the norm of the table.
  · rw [proj.norm_apply_sub_sq, proj.norm_sub_sq, add_comm, sub_add, norm_bar,
      holes.norm_holeTab (.inl rfl), ← sea_hole_size]
    simp only [P, norm_orderProj_sq, ← sum_sub_distrib]
    gcongr _ - ∑ l ∈ _, ∑ j ∈ _, ?_ with l _ j hj
    --> l : ℕ;  a✝ : l ∈ range (mode_guest_levels a);  j : ℕ
    --> hj : j ∈ range ((mode_guest_levels a + 1 - l) / 2)  ⊢ (long)
    simp +contextual only [show l + 2 * j < mode_guest_levels a by grind, ite_true, inner_sub_left,
      inner_bar_holeTab holes, beadSum, sum_inner, inner_smul_left, coeff, mem_range.1]
    simp only [Complex.sq_norm, Complex.normSq_apply, ← sq, sub_add_sub_comm, Complex.sub_re,
      Complex.sub_im, Complex.re_sum, Complex.im_sum, ofParts, pow_zero, one_mul]
    apply le_of_eq
    congr! 6 <;> simp [-Complex.ofReal_pow] <;> ring
  -- The high part of each bead is what its low coefficients leave of its norm.
  --> s : ℕ;  hs : s < mode_beads a;  e : ℕ  ⊢ (long)
  · grw [_root_.sub_apply, one_apply_eq_self, proj.norm_sub_sq, h.norm_radialHole_le, one_pow,
      norm_orderProj_sq]
    gcongr with l _ j hj
    --> l : ℕ;  a✝ : l ∈ range (mode_guest_levels a);  j : ℕ
    --> hj : j ∈ range ((mode_guest_levels a + 1 - l) / 2)
    --> ⊢ (fun s part l j => have r := |mode_height a s|; if l + 2 * j < mode_guest_levels a then mode_spot r part l j * (mode_height a s / r) ^ l else 0) s 0 l j ^ 2 + (fun s part l j => have r := |mode_height a s|; if l + 2 * j < mode_guest_levels a then mode_spot r part l j * (mode_height a s / r) ^ l else 0) s 1 l j ^ 2 ≤ ‖⟪radialHole e (onAxis (mode_height a s)), basis 0 l j 0⟫‖ ^ 2
    simp [show l + 2 * j < mode_guest_levels a by grind, coeff hs, norm_ofParts_sq]

end GuestChecks

end Jellium.Sharp.Modes

end

end Jellium.Upper.Sharp.Modes.Guest

section Jellium.Upper.Sharp.Modes.Cell

/-!
# From the corners of a cell to any place

Circles and rays divide each half plane through the host's axis into *cells*. A radial hole is
nearly a mean of those at the four corners of its cell. A norm is convex, so it is enough to test an
operator `T` at these corners. It will be what the first bands of modes leave of the amplitude.

The main statement is `GuestChecks.tail_le`.
-/

open Real Finset Numerics Jellium.Sharp Jellium.Math Jellium.Kick Jellium.Dipoles Jellium.Sharp.Sea
open scoped Shortcuts

noncomputable section

namespace Jellium.Sharp.Modes

/-- The cells about each corner have room for what `T` makes of the radial hole there, and of its
conjugate. -/
def FitsCorners (f b : ℕ) (T : Op) : Prop :=
  ∀ i ≤ mode_rings f, ∀ a ≤ mode_sectors f, ∀ ω : Dir, ω.1 2 = cos (π * a / mode_sectors f) →
    ∀ e, ∀ x < 2, ∀ y < 2,
      ‖T (radialHole e (mode_radius (mode_edge f i) • ω))‖ + mode_norm f b * mode_bend f (i - x) ≤
        mode_cell f b (i - x) (a - y) / 0x400000

variable {f b e i n guest radius angle : ℕ} {T : Op} {c ε θ φ : ℝ} {y : Space}

theorem mode_radius_pos (i : ℕ) : 0 < mode_radius i := by unfold mode_radius; /-> ⊢ 0 < ↑i / 16 + 1e-4 -/ positivity

/-- A plane through the axis, with complex coordinates. -/
theorem exists_plane (φ : ℝ) :
    ∃ L : ℂ →ₗᵢ[ℝ] Space, ∀ r θ : ℝ, polarRotation θ φ (onAxis r) = L (r • cis θ) := by
  refine ⟨(polarRotation 0 φ).toLinearIsometry.comp
      ⟨Complex.imLm.smulRight !₂[1, 0, 0] + Complex.reLm.smulRight !₂[0, 0, 1], fun z => ?_⟩,
    fun r θ => ?_⟩
  --> z : ℂ  ⊢ ‖(Complex.imLm.smulRight !₂[1, 0, 0] + Complex.reLm.smulRight !₂[0, 0, 1]) z‖ = ‖z‖
  · simp [EuclideanSpace.norm_eq, Fin.sum_univ_three, Complex.norm_eq_sqrt_sq_add_sq, add_comm]
  --> r θ : ℝ
  --> ⊢ (polarRotation θ φ) (onAxis r) = ((polarRotation 0 φ).toLinearIsometry.comp { toLinearMap := Complex.imLm.smulRight !₂[1, 0, 0] + Complex.reLm.smulRight !₂[0, 0, 1], norm_map' := ⋯ }) (r • cis θ)
  · ext i
    --> i : Fin 3  ⊢ ((polarRotation θ φ) (onAxis r)).ofLp i = (… (r • cis θ)).ofLp i
    fin_cases i <;>
      simp [polarRotation_apply, polarRotationFun, onAxis, cis, mul_comm r, -map_add, -map_smul]

namespace GuestChecks

variable (h : GuestChecks) (norm : ‖T‖ ≤ c)
include h norm

/-- Near a short segment, an operator is hardly larger than at one of its ends. -/
theorem exists_end (p : ℕ → Space) {a b : ℝ} (ha : 0 ≤ a) (hb : 0 ≤ b) (one : a + b = 1)
    (near : ‖y - (a • p 0 + b • p 1)‖ + 0.056 * ‖p 0 - p 1‖ ^ 2 ≤ ε) :
    ∃ x < 2, ‖T (radialHole e y)‖ ≤ ‖T (radialHole e (p x))‖ + c * ε := by
  have := T.le_of_opNorm_le_of_le norm ((norm_radialHole_sub (e := e) ha hb one y (p 0) (p 1)).trans
    ((mul_le_of_le_one_right (by positivity) (h.norm_radialHole_le y)).trans near))
  --> this : ‖T (radialHole e y - (↑a • radialHole e (p 0) + ↑b • radialHole e (p 1)))‖ ≤ c * ε
  grw [map_sub, ← norm_sub_norm_le, map_add, map_smul, map_smul, Complex.coe_smul, Complex.coe_smul,
    convexOn_univ_norm.le_on_segment' trivial trivial ha hb one, sub_le_comm] at this
  --> this : ‖T (radialHole e y)‖ - c * ε ≤ max ‖T (radialHole e (p 0))‖ ‖T (radialHole e (p 1))‖
  obtain le | le := le_max_iff.1 this
  --> le : ‖T (radialHole e y)‖ - c * ε ≤ ‖T (radialHole e (p 0))‖
  exacts [⟨0, two_pos, by linarith⟩, ⟨1, one_lt_two, by linarith⟩]

/-- Within a cell, an operator is hardly larger than at one of its corners. We move along a ray to
one of two circles, and then along that circle to one of two rays. -/
theorem exists_corner (r α : ℕ → ℝ) {ρ : ℝ} (pos : 0 ≤ r 0) (ring : ρ ∈ Set.Icc (r 0) (r 1))
    (sector : θ ∈ Set.Icc (α 0) (α 1)) (near : ‖y - polarRotation θ φ (onAxis ρ)‖ ≤ ε) :
    ∃ x < 2, ∃ z < 2, ‖T (radialHole e y)‖ ≤
      ‖T (radialHole e (polarRotation (α z) φ (onAxis (r x))))‖ + c *
        (0.056 * ((r 1 - r 0) ^ 2 + (r 1 * (α 1 - α 0)) ^ 2) + r 1 * (α 1 - α 0) ^ 2 / 8 + ε) := by
  obtain ⟨L, plane⟩ := exists_plane φ
  --> L : ℂ →ₗᵢ[ℝ] Space;  plane : ∀ (r θ : ℝ), (polarRotation θ φ) (onAxis r) = L (r • cis θ)
  have le := ring.1.trans ring.2
  --> le : r 0 ≤ r 1
  obtain ⟨a, b, ha, hb, one, rfl⟩ := Icc_subset_segment ring
  --> a b : ℝ;  ha : 0 ≤ a;  hb : 0 ≤ b;  one : a + b = 1;  ring : a • r 0 + b • r 1 ∈ Set.Icc (r 0) (r 1)
  --> near : ‖y - (polarRotation θ φ) (onAxis (a • r 0 + b • r 1))‖ ≤ ε
  obtain ⟨x, hx, radial⟩ := h.exists_end norm (e := e) (y := y) (ε := ε + 0.056 * (r 0 - r 1) ^ 2)
    (fun x => polarRotation θ φ (onAxis (r x))) ha hb one <| by
      --> ⊢ ‖y - (a • (polarRotation θ φ) (onAxis (r 0)) + b • (polarRotation θ φ) (onAxis (r 1)))‖ + 56e-3 * ‖(polarRotation θ φ) (onAxis (r 0)) - (polarRotation θ φ) (onAxis (r 1))‖ ^ 2 ≤ ε + 56e-3 * (r 0 - r 1) ^ 2
      simpa [plane, ← sub_smul, norm_smul, add_smul, mul_smul, -Complex.real_smul] using near
  --> x : ℕ;  hx : x < 2
  --> radial : ‖T (radialHole e y)‖ ≤ ‖T (radialHole e ((polarRotation θ φ) (onAxis (r x))))‖ + c * (ε + 56e-3 * (r 0 - r 1) ^ 2)
  obtain ⟨a, b, ha, hb, one, mean⟩ := Icc_subset_segment sector
  --> ha✝ : 0 ≤ a✝;  hb✝ : 0 ≤ b✝;  one✝ : a✝ + b✝ = 1;  ring : a✝ • r 0 + b✝ • r 1 ∈ Set.Icc (r 0) (r 1)
  --> near : ‖y - (polarRotation θ φ) (onAxis (a✝ • r 0 + b✝ • r 1))‖ ≤ ε;  mean : a • α 0 + b • α 1 = θ
  have size : ‖r x‖ ≤ r 1 := by rw [norm_eq_abs]; /-> ⊢ |r x| ≤ r 1 -/ interval_cases x <;> grind
  obtain ⟨z, hz, angular⟩ := h.exists_end norm (e := e) (y := polarRotation θ φ (onAxis (r x)))
    (ε := r 1 * ((α 0 - α 1) ^ 2 / 8) + 0.056 * (r 1 * |α 0 - α 1|) ^ 2)
    (fun z => polarRotation (α z) φ (onAxis (r x))) ha hb one <| by
      --> ⊢ ‖(polarRotation θ φ) (onAxis (r x)) - (a • (polarRotation (α 0) φ) (onAxis (r x)) + b • (polarRotation (α 1) φ) (onAxis (r x)))‖ + 56e-3 * ‖(polarRotation (α 0) φ) (onAxis (r x)) - (polarRotation (α 1) φ) (onAxis (r x))‖ ^ 2 ≤ r 1 * ((α 0 - α 1) ^ 2 / 8) + 56e-3 * (r 1 * |α 0 - α 1|) ^ 2
      simp only [plane, ← map_smul, ← map_add, ← map_sub, L.norm_map, smul_comm a (r x),
        smul_comm b (r x), ← smul_add, ← smul_sub, norm_smul]
      --> ⊢ ‖r x‖ * ‖cis θ - (a • cis (α 0) + b • cis (α 1))‖ + 56e-3 * (‖r x‖ * ‖cis (α 0) - cis (α 1)‖) ^ 2 ≤ …
      have := pos.trans le
      --> this : 0 ≤ r 1
      grw [size, norm_cis_sub_cis_le, ← norm_cis_sub_mean ha hb one, ← mean]
      --> ⊢ r 1 * ‖cis (a • α 0 + b • α 1) - (a • cis (α 0) + b • cis (α 1))‖ + 56e-3 * (r 1 * |α 0 - α 1|) ^ 2 ≤ r 1 * ‖cis (a * α 0 + b * α 1) - (↑a * cis (α 0) + ↑b * cis (α 1))‖ + 56e-3 * (r 1 * |α 0 - α 1|) ^ 2
      rfl
  --> z : ℕ;  hz : z < 2
  --> angular : ‖T (radialHole e ((polarRotation θ φ) (onAxis (r x))))‖ ≤ ‖T (radialHole e ((polarRotation (α z) φ) (onAxis (r x))))‖ + c * (r 1 * ((α 0 - α 1) ^ 2 / 8) + 56e-3 * (r 1 * |α 0 - α 1|) ^ 2)
  rw [mul_pow, sq_abs] at angular
  --> angular : … ≤ … + c * (r 1 * ((α 0 - α 1) ^ 2 / 8) + 56e-3 * (r 1 ^ 2 * (α 0 - α 1) ^ 2))
  exact ⟨x, hx, z, hz, by linarith⟩

omit norm

variable (hf : f < mode_families)
include hf

/-- **The radial hole at any place** is covered by the cell that the nodes look up. -/
theorem cell_le (norm : ‖T‖ ≤ mode_norm f b) (fits : FitsCorners f b T)
    (lies : LiesAt y radius angle) :
    ‖T (radialHole e y)‖ ≤ mode_cell f b (mode_ring f (min (radius / 0x100000) mode_last_edge))
      ((angle * mode_sectors f - 1) / 0x80000000) / 0x400000 := by
  obtain ⟨le, φ, near⟩ := lies
  --> le : angle ≤ 2 ^ 31;  φ : ℝ
  --> near : ‖y - (polarRotation (π * ↑angle / 2 ^ 31) φ) (onAxis (↑radius / 2 ^ 24))‖ ≤ 1e-5
  obtain ⟨some, ring⟩ := h.rings f hf (min (radius / 0x100000) mode_last_edge) (by omega)
  --> some : 0 < mode_sectors f
  --> ring : mode_is_ring f (min (radius / 1048576) mode_last_edge) (mode_ring f (min (radius / 1048576) mode_last_edge)) = 1
  have := Nat.mul_le_mul_right (mode_sectors f) le
  --> this : angle * mode_sectors f ≤ 2 ^ 31 * mode_sectors f
  generalize mode_ring f _ = i, ha : (angle * mode_sectors f - 1) / 0x80000000 = a at ring ⊢
  --> i a : ℕ;  ha : (angle * mode_sectors f - 1) / 2147483648 = a
  --> ring : mode_is_ring f (min (radius / 1048576) mode_last_edge) i = 1
  --> ⊢ ‖T (radialHole e y)‖ ≤ ↑(mode_cell f b i a) / 4194304
  let r (x) := mode_radius (mode_edge f (i + x))
  let α (z) := π * (a + z : ℕ) / mode_sectors f
  have ray (r θ : ℝ) : polarRotation θ φ (onAxis r) = r • polarRotation θ φ (onAxis 1) := by
    rw [← map_smul]; congr 1; ext; /-> i✝ : Fin 3  ⊢ (onAxis r).ofLp i✝ = (r • onAxis 1).ofLp i✝ -/ simp [onAxis]
  -- The cell has room for the value at each of its corners, plus the bend of its ring.
  suffices ∃ x < 2, ∃ z < 2, i + x ≤ mode_rings f ∧
      ‖T (radialHole e y)‖ ≤
        ‖T (radialHole e (polarRotation (α z) φ (onAxis (r x))))‖ + mode_norm f b * mode_bend f i by
    --> this : ∃ x < 2, ∃ z < 2, i + x ≤ mode_rings f ∧ ‖T (radialHole e y)‖ ≤ ‖T (radialHole e ((polarRotation (α z) φ) (onAxis (r x))))‖ + mode_norm f b * mode_bend f i
    obtain ⟨x, hx, z, hz, inside, close⟩ := this
    --> this : angle * mode_sectors f ≤ 2 ^ 31 * mode_sectors f;  x : ℕ;  hx : x < 2;  z : ℕ;  hz : z < 2
    --> inside : i + x ≤ mode_rings f
    --> close : ‖T (radialHole e y)‖ ≤ ‖T (radialHole e ((polarRotation (α z) φ) (onAxis (r x))))‖ + mode_norm f b * mode_bend f i
    have room := fits _ inside (a + z) (by omega)
      ⟨polarRotation (α z) φ (onAxis 1), by simp [norm_onAxis]⟩
      (by simp [α, polarRotation_apply, polarRotationFun, onAxis]) e x hx z hz
    --> room : ‖T (radialHole e (mode_radius (mode_edge f (i + x)) • ↑⟨(polarRotation (α z) φ) (onAxis 1), ⋯⟩))‖ + mode_norm f b * mode_bend f (i + x - x) ≤ ↑(mode_cell f b (i + x - x) (a + z - z)) / 4194304
    grw [close, ray]; /-> ⊢ ‖T (radialHole e (r x • (polarRotation (α z) φ) (onAxis 1)))‖ + mode_norm f b * mode_bend f i ≤ ↑(mode_cell f b i a) / 4194304 -/ simpa using room
  -- The last ring only uses the norm.
  obtain last | ⟨inner, ring⟩ := holds_iff.1 ring
  --> last : i = mode_rings f
  · exact ⟨0, two_pos, 0, two_pos, last.le,
      le_add_of_nonneg_of_le (norm_nonneg _)
        (T.le_of_opNorm_le_of_le norm (by simp [mode_bend, last, h.norm_radialHole_le]))⟩
  -- In the other rings, the integer divisions find a cell that holds the point.
  --> inner : i < mode_rings f
  --> ring : min (radius / 1048576) mode_last_edge < mode_last_edge ∧ mode_edge f i ≤ min (radius / 1048576) mode_last_edge ∧ min (radius / 1048576) mode_last_edge < mode_edge f (i + 1)
  have bounds : (mode_edge f i * 2 ^ 20 ≤ radius ∧ radius ≤ mode_edge f (i + 1) * 2 ^ 20) ∧
      a * 2 ^ 31 ≤ angle * mode_sectors f ∧ angle * mode_sectors f ≤ (a + 1) * 2 ^ 31 := by omega
  rify at bounds
  --> bounds : (↑(mode_edge f i) * 2 ^ 20 ≤ ↑radius ∧ ↑radius ≤ ↑(mode_edge f (i + 1)) * 2 ^ 20) ∧ ↑a * 2 ^ 31 ≤ ↑angle * ↑(mode_sectors f) ∧ ↑angle * ↑(mode_sectors f) ≤ (↑a + 1) * 2 ^ 31
  obtain ⟨x, hx, z, hz, close⟩ := h.exists_corner norm r α (e := e) (y := y) (φ := φ) (ε := 1.1e-4)
    (θ := π * angle / 2 ^ 31) (ρ := radius / 2 ^ 24 + 1e-4) (mode_radius_pos _).le
    (by simp only [r, mode_radius, add_zero]; /-> ⊢ ↑radius / 2 ^ 24 + 1e-4 ∈ Set.Icc (↑(mode_edge f i) / 16 + 1e-4) (↑(mode_edge f (i + 1)) / 16 + 1e-4) -/ constructor <;> linarith)
    (by unfold α; /-> ⊢ π * ↑angle / 2 ^ 31 ∈ Set.Icc (π * ↑(a + 0) / ↑(mode_sectors f)) (π * ↑(a + 1) / ↑(mode_sectors f)) -/ constructor <;> field_simp <;> push_cast <;> linarith)
    (by grw [ray, add_smul, ← sub_sub, ← ray, norm_sub_le, near]; /-> ⊢ 1e-5 + ‖1e-4 • (polarRotation (π * ↑angle / 2 ^ 31) φ) (onAxis 1)‖ ≤ 11e-5 -/ norm_num [norm_smul, norm_onAxis])
  --> x : ℕ;  hx : x < 2;  z : ℕ;  hz : z < 2
  --> close : ‖T (radialHole e y)‖ ≤ ‖T (radialHole e ((polarRotation (α z) φ) (onAxis (r x))))‖ + mode_norm f b * (56e-3 * ((r 1 - r 0) ^ 2 + (r 1 * (α 1 - α 0)) ^ 2) + r 1 * (α 1 - α 0) ^ 2 / 8 + 11e-5)
  refine ⟨x, hx, z, hz, by omega, close.trans_eq ?_⟩
  --> ⊢ … + mode_norm f b * (56e-3 * ((r 1 - r 0) ^ 2 + (r 1 * (α 1 - α 0)) ^ 2) + r 1 * (α 1 - α 0) ^ 2 / 8 + 11e-5) = ‖T (radialHole e ((polarRotation (α z) φ) (onAxis (r x))))‖ + mode_norm f b * mode_bend f i
  simp only [r, α, mode_bend, inner, ite_true, add_zero]
  push_cast
  ring

/-- **The hole of a guest**, in any pose `g`, is covered by the cells of its beads and by an extra
term for their error. -/
theorem tail_le (norm : ‖T‖ ≤ mode_norm f b) (fits : FitsCorners f b T)
    (lt : guest < mode_shells) (holes : HasHoles guest)
    (extra : mode_norm f b * mode_guest_error guest ≤ mode_extra f guest b / 0x100000000)
    (g : RigidMotion) (radius angle : ℕ → ℕ)
    (lies : ∀ s < mode_beads guest,
      LiesAt (g (onAxis (mode_height guest s))) (radius s) (angle s)) :
    ‖T (transport g (bar (hole guest 1)))‖ ≤ (mode_extra f guest b +
      ∑ s ∈ range (mode_beads guest), mode_tail f b guest s (radius s) (angle s) : ℕ) / 2 ^ 32 := by
  have error := T.le_of_opNorm_le_of_le norm
    ((norm_transport _ g).trans_le (h.near_beadSum lt holes))
  --> error : ‖T ((transport g) (bar (hole guest 1) - beadSum guest))‖ ≤ mode_norm f b * mode_guest_error guest
  have beads := h.norm_beadSum lt (T * transport g) fun s hs e =>
    (congrArg (‖T ·‖) (transport_radialHole ..)).trans_le (h.cell_le hf norm fits (lies s hs))
  --> beads : ‖(T * transport g) (beadSum guest)‖ ≤ ∑ s ∈ range (mode_beads guest), ↑(mode_share guest s) / 1024 * (↑(mode_cell f b (mode_ring f (min (radius s / 1048576) mode_last_edge)) ((angle s * mode_sectors f - 1) / 2147483648)) / 4194304)
  convert norm_add_le_of_le (error.trans extra) beads using 1
  --> ⊢ … = ‖T ((transport g) (bar (hole guest 1) - beadSum guest)) + (T * transport g) (beadSum guest)‖
  · simp
  --> ⊢ … = ↑(mode_extra f guest b) / 4294967296 + ∑ s ∈ range (mode_beads guest), ↑(mode_share guest s) / 1024 * (↑(mode_cell f b (mode_ring f (min (radius s / 1048576) mode_last_edge)) ((angle s * mode_sectors f - 1) / 2147483648)) / 4194304)
  · norm_num [mode_tail, add_div, sum_div, div_mul_div_comm]

end GuestChecks

end Jellium.Sharp.Modes

end

end Jellium.Upper.Sharp.Modes.Cell

section Jellium.Upper.Sharp.Modes.Role

/-!
# The six functions of a mode

Each is the image of the mode under a bounded operator, which is symmetric about the axis. We bound
its distance from a combination of tables.

`Sharp.receiver` lists these *roles*. The main statement is `IsFamily.near_pieceVec`, which
justifies `mode_table_error` of `Errors.py`.
-/

open Real Finset Numerics Jellium.Math Jellium.Kick Jellium.Dipoles Jellium.Sharp.Sea
open Jellium.Sharp.HigherOrder
open Complex (I)
open scoped Shortcuts ComplexConjugate ComplexInnerProductSpace

noncomputable section

namespace Jellium.Sharp.Modes

/-- The operator that turns a mode's hole into its feed, for the kick `u` and the lower hole `h`. -/
def feedOp (u : Space → ℂ) (h : Orbital) : Op :=
  mulOp (seaValue (bar h)) * (1 - ⟪h, h⟫⁻¹ • ketBra h h) * star (mulOp u)

/-- The operator for each role. -/
def receiverOp (f : ℕ) : ℕ → Op
  | 0 => star (familyOp f)
  | 1 => 1
  | 2 => inverseKick f - 1
  | 3 => (𝐏 * inverseKick f - 1) * star (familyOp f)
  | 4 => mulOp (seaValue (hole (f / 2) 1))
  | _ => feedOp (familyKick f) (hole (f / 2) (-1)) * star (familyOp f)

/-- The combination of tables for one role of mode `j`. -/
def pieceVec (f role j : ℕ) : Orbital :=
  tableVec (mode_piece f role j 0) + I • tableVec (mode_piece f role j 1) -
    (mode_end (f / 2) j 0 - I * mode_end (f / 2) j 1) •
      lowerDensity (tableVec (mode_piece f role j 2))

variable {f j role : ℕ} {u : Space → ℂ} {v : Orbital}

theorem receiver_eq : receiver f role v = receiverOp f role v := by
  rcases role with _ | _ | _ | _ | _ | _ <;>
    simp [receiver, receiverOp, feedOp, localOp_apply, div_eq_inv_mul, mul_smul]

theorem norm_mulOp_seaValue (v : Orbital) : ‖mulOp (seaValue v)‖ ≤ ‖v‖ :=
  norm_mulOp_le (memLp_seaValue v) (norm_seaValue_le v)

theorem norm_feedOp (hu : IsKick u) : ‖feedOp u v‖ ≤ ‖v‖ := by
  have : ⟪v, v⟫⁻¹ • ketBra v v = (ℂ ∙ v).starProjection := ContinuousLinearMap.ext fun w => by
    --> w : Orbital  ⊢ (⟪v, v⟫⁻¹ • ketBra v v) w = (ℂ ∙ v).starProjection w
    simp [Submodule.starProjection_singleton, div_eq_inv_mul, mul_smul]
  grw [feedOp, this, norm_mul₃_le, norm_star, norm_kick_le hu, norm_mulOp_seaValue, norm_bar,
    isStarProjection_starProjection.one_sub.norm_le, mul_one, mul_one]

/-- Role 2 is a plain product. -/
theorem IsFamily.near_undone (h : IsFamily f) (hj : j < mode_rank f roleKickedMode) :
    ‖receiverOp f roleKickedMode (slotVec f roleMode j) - slotVec f roleKickedMode j‖ ≤
      mode_table_error f roleKickedMode j := by
  obtain ⟨job, task⟩ := h.isTask h.sea.toProductChecks (h.task 2 hj)
  --> job : IsJob (mode_job ((fun slot => mode_table f slot j) 2)) 1
  --> task : IsTask (mode_job ((fun slot => mode_table f slot j) 2)) ((fun slot => mode_table f slot j) 2) 2 ((fun slot => mode_table f slot j) 1)
  rw [receiverOp, inverseKick, star_mulOp h.lifts.memLp, _root_.sub_apply, one_apply_eq_self,
    slotVec,
    (((hasValues_tableVec _).mul h.lifts.conjugate.memLp).sub (hasValues_tableVec _)).unique
      ((hasValues_kickVec h.lifts.1).conjugate.mul (memLp_tableFun (mode_table f roleMode j)))
      fun z => by simp; /-> z : Space  ⊢ (starRingEnd ℂ) (familyKick f z) * tableFun (mode_table f 1 j) z - tableFun (mode_table f 1 j) z = tableFun (mode_table f 1 j) z * ((starRingEnd ℂ) (familyKick f z) - 1) -/ ring]
  --> ⊢ ‖(mulOp (tableFun (mode_table f 1 j))) (bar (kickVec (familyKick f))) - slotVec f 2 j‖ ≤ mode_table_error f 2 j
  exact task.near (h.slack job)

/-- Role 3 has its own residual, and inherits the error of the mode's hole. -/
theorem IsFamily.near_undone_hole (h : IsFamily f) (hj : j < mode_rank f roleKickedHole) :
    ‖receiverOp f roleKickedHole (slotVec f roleMode j) - slotVec f roleKickedHole j‖ ≤
      mode_table_error f roleKickedHole j := by
  have hole (v) : 𝐏 (star (familyOp f) v) = star (familyOp f) v := by
    rw [← mul_apply_eq_comp, ← star_fermiProj, ← star_mul, familyOp,
      amplitude_mul_proj h.lifts.weak]
  refine le_of_eq_of_le (congrArg _ ?_) (norm_add_le_of_le (h.residual (h.task 3 hj)).2
    (norm_star_localOp_le h.tabled.near.norm_le (h.near_hole (h.lt_count hj))))
  --> ⊢ … = testResidual 1 (exactFactor f) (tableVec ((fun slot => mode_table f slot j) 0)) (tableVec ((fun slot => mode_table f slot j) 3)) + (star (localOp (kickVec (familyKick f)))) ((star (familyOp f)) (slotVec f 1 j) - slotVec f 0 j)
  rw [map_sub]
  --> ⊢ … = … + (… ((star (familyOp f)) (slotVec f 1 j)) - (star (localOp (kickVec (familyKick f)))) (slotVec f 0 j))
  simp [receiverOp, testResidual, star_localOp_exactFactor, hole, slotVec]

namespace HasEchoes

variable (h : HasEchoes f)
include h

/-- The error of an echo, which is the mode times the dipole's upper hole. -/
theorem near_echo (hj : j < mode_rank f roleEcho) :
    ‖veil 4 (receiverOp f roleEcho (slotVec f roleMode j) -
        (slotVec f roleEcho j + I • slotVec f 6 j))‖ ≤
      mode_table_error f roleEcho j := by
  have is := hasValues_hole (h.proj_hole (σ := 1))
  --> is : HasValues (hole (f / 2) 1) (seaValue (hole (f / 2) 1))
  rw [receiverOp, slotVec, ((hasValues_tableVec _).mul (memLp_seaValue _)).unique
    (is.mul (memLp_tableFun _)) fun _ => mul_comm ..]
  --> ⊢ ‖(veil 4) ((mulOp (tableFun (mode_table f 1 j))) (hole (f / 2) 1) - (slotVec f 4 j + I • slotVec f 6 j))‖ ≤ mode_table_error f 4 j
  refine h.near_parts (role := 4) rfl hj ?_
  --> ⊢ ‖hole (f / 2) 1 - ((fun k => bar ((inversion ^ (5 - 4)) (tableVec (sea_hole_table (f / 2) (2 * (4 - 4) + k))))) 0 + I • (fun k => bar ((inversion ^ (5 - 4)) (tableVec (sea_hole_table (f / 2) (2 * (4 - 4) + k))))) 1)‖ ≤ sea_hole_error (f / 2)
  simpa [holeTab, ← bar_tableVec, h.holes.kind, bar_bar] using h.holes.near (.inl rfl)

/-- The weight of the density in a feed. Only the order 0 is present on the axis. -/
theorem weight_eq (hj : j < mode_count f) :
    ⟪freeHole (onAxis (-1 * (shell_length (f / 2) / 2))), slotVec f roleHole j⟫ •
        (sea_hole_size (f / 2) ^ 2 : ℂ)⁻¹ •
        lowerDensity (tableVec (sea_hole_table (f / 2) tabHoleDensities)) =
      (mode_end (f / 2) j 0 - I * mode_end (f / 2) j 1) •
        lowerDensity (tableVec (mode_piece f 5 j 2)) := by
  have mode := h.modes j hj
  --> mode : IsMode f j
  have own : 2 * (f / 2) = f := by grind [h.even]
  by_cases zero : mode_order f j = 0
  --> zero : mode_order f j = 0
  · rw [slotVec, h.holes.value_end (.inr rfl) (zero ▸ mode.kind 0 two_pos)]
    --> ⊢ (↑(sea_end_value (f / 2) (mode_table f 0 j) 0) + ↑(-1) * I * ↑(sea_end_value (f / 2) (mode_table f 0 j) 1)) • … = …
    simp [mode_end, mode_piece, own, hj, zero, -Complex.coe_smul]
    --> ⊢ (… + -(I * …)) • … = (↑(sea_end_value (f / 2) (mode_table f 0 j) 0) / ↑(sea_hole_size (f / 2)) ^ 2 - I * (↑(sea_end_value (f / 2) (mode_table f 0 j) 1) / ↑(sea_hole_size (f / 2)) ^ 2)) • lowerDensity (tableVec (sea_hole_table (f / 2) 6))
    module
  --> zero : ¬mode_order f j = 0
  · rw [inner_orders (isAxisymmetric_freeHole _).mem (mode.mem 0) (by omega)]
    --> ⊢ 0 • (↑(sea_hole_size (f / 2)) ^ 2)⁻¹ • lowerDensity (tableVec (sea_hole_table (f / 2) 6)) = (↑(mode_end (f / 2) j 0) - I * ↑(mode_end (f / 2) j 1)) • lowerDensity (tableVec (mode_piece f 5 j 2))
    simp [mode_end, own, zero]

/-- **The error of a feed** comes from the mode's hole, its product with the kicked lower hole, and
the density of the latter. -/
theorem near_feed (known : j < mode_rank f roleFeed) :
    ‖veil 5 (receiverOp f roleFeed (slotVec f roleMode j) - pieceVec f roleFeed j)‖ ≤
      mode_table_error f roleFeed j := by
  have hj := h.lt_count known
  --> hj : j < mode_count f
  obtain ⟨mode, kick⟩ := And.intro (h.modes j hj) (isKick_shellKick 0 (f / 2))
  --> mode : IsMode f j;  kick : IsKick (shellKick 0 (f / 2))
  have is := (hasValues_hole (h.proj_hole (σ := -1))).mul kick.memLp
  --> is : HasValues ((mulOp (shellKick 0 (f / 2))) (hole (f / 2) (-1))) fun z => shellKick 0 (f / 2) z * seaValue (hole (f / 2) (-1)) z
  have kicked := norm_add_le_of_le ((norm_kick kick _).trans_le (h.holes.near (.inr rfl)))
    (h.holes.near_kicked (.inr rfl))
  --> kicked : ‖(mulOp (shellKick 0 (f / 2))) (hole (f / 2) (-1) - holeTab (f / 2) 0 (-1)) + ((mulOp (shellKick 0 (f / 2))) (holeTab (f / 2) 0 (-1)) - holeTab (f / 2) 2 (-1))‖ ≤ sea_hole_error (f / 2) + (sea_error (sea_hole_table (f / 2) 2) + sea_error (sea_hole_table (f / 2) 3))
  rw [map_sub, sub_add_sub_cancel, ← norm_bar_sub] at kicked
  --> kicked : ‖bar ((mulOp (shellKick 0 (f / 2))) (hole (f / 2) (-1))) - bar (holeTab (f / 2) 2 (-1))‖ ≤ …
  have product := h.near_parts rfl known <| kicked.trans_eq' <| congrArg (‖_ - ·‖) <|
    ((hasValues_tableVec _).add ((hasValues_tableVec _).smul _)).conjugate.unique
      ((hasValues_tableVec _).conjugate.add ((hasValues_tableVec _).conjugate.smul I)) (by simp)
  --> product : ‖(veil 5) ((mulOp (tableFun (mode_table f (5 - 5) j))) (bar ((mulOp (shellKick 0 (f / 2))) (hole (f / 2) (-1)))) - (slotVec f 5 j + I • slotVec f (5 + 2) j))‖ ≤ mode_echo_error f 5 j (sea_hole_error (f / 2) + (sea_error (sea_hole_table (f / 2) 2) + sea_error (sea_hole_table (f / 2) 3)))
  have inherited := ContinuousLinearMap.le_of_opNorm_le_of_le _
    ((norm_feedOp kick).trans (h.norm_hole (σ := -1))) (h.near_hole hj)
  --> inherited : ‖(feedOp (shellKick 0 (f / 2)) (hole (f / 2) (-1))) ((star (familyOp f)) (slotVec f 1 j) - slotVec f 0 j)‖ ≤ mode_stretch f * mode_hole_error f j
  have density := mul_le_mul_of_nonneg
    ((norm_seaValue_le (slotVec f roleHole j) (onAxis (-1 * (shell_length (f / 2) / 2)))).trans_eq
      (norm_slotVec 0))
    h.near_density (norm_nonneg _) ((norm_nonneg _).trans h.near_density)
  --> density : ‖seaValue (slotVec f 0 j) (onAxis (-1 * (shell_length (f / 2) / 2)))‖ * ‖⟪hole (f / 2) (-1), hole (f / 2) (-1)⟫⁻¹ • (localOp (hole (f / 2) (-1))) (bar (hole (f / 2) (-1))) - (↑(sea_hole_size (f / 2)) ^ 2)⁻¹ • lowerDensity (tableVec (sea_hole_table (f / 2) 6))‖ ≤ sea_norm (mode_table f 0 j) * ((sea_hole_slip (f / 2) + 2 * sea_error (sea_hole_table (f / 2) 6)) / sea_hole_size (f / 2) ^ 2)
  rw [← norm_smul, smul_sub, seaValue, h.weight_eq hj, norm_sub_rev] at density
  --> density : ‖(↑(mode_end (f / 2) j 0) - I * ↑(mode_end (f / 2) j 1)) • lowerDensity (tableVec (mode_piece f 5 j 2)) - ⟪freeHole …, slotVec f 0 j⟫ • …‖ ≤ …
  refine le_of_eq_of_le (congrArg (‖veil 5 ·‖) ?_)
    (norm_veil_add (norm_veil_add product inherited) density)
  -- The kicked hole is the free one plus a particle, which the mode's hole doesn't see.
  have weight : ⟪hole (f / 2) (-1), star (mulOp (shellKick 0 (f / 2))) (slotVec f roleHole j)⟫ =
      ⟪freeHole (onAxis (-1 * (shell_length (f / 2) / 2))), slotVec f roleHole j⟫ := by
    rw [← proj_mulOp_seaInverse h.holes.inverse.1 (proj_freeHole _), ← inner_proj, mode.hole,
      inner_star_apply, hole]
  rw [(is.conjugate.mul (memLp_tableFun _)).unique
      (((hasValues_hole (mode.hole)).mul kick.conjugate.memLp).times (bar (hole (f / 2) (-1))))
      fun z => by simp [seaValue_bar, mode.seaValue_eq]; /-> z : Space  ⊢ tableFun (mode_table f 0 j) z * ((starRingEnd ℂ) (shellKick 0 (f / 2) z) * (starRingEnd ℂ) (seaValue (hole (f / 2) (-1)) z)) = (starRingEnd ℂ) (seaValue (hole (f / 2) (-1)) z) * ((starRingEnd ℂ) (shellKick 0 (f / 2) z) * tableFun (mode_table f 0 j) z) -/ ring,
    ← star_mulOp kick.memLp, ← weight, pieceVec,
    show tableVec (mode_piece f 5 j 0) = slotVec f roleFeed j from rfl,
    show tableVec (mode_piece f 5 j 1) = slotVec f (5 + 2) j from rfl]
  simp only [receiverOp, familyKick, h.even, feedOp, localOp_apply, mul_apply_eq_comp,
    _root_.sub_apply, _root_.smul_apply, one_apply_eq_self, ketBra_apply, map_sub, map_smul]
  module

end HasEchoes

namespace IsFamily

variable (h : IsFamily f)
include h

theorem echoes (even : f % 2 = 0 := by omega) : HasEchoes f := ⟨h, even⟩

variable (has : role < 4 ∨ f % 2 = 0)
include has

/-- Each role preserves the order of a mode, and its mirror image. -/
theorem receiverOp_mem : receiverOp f role ∈ axialOps := by
  have own := star_mem h.familyOp_mem
  --> own : star (familyOp f) ∈ axialOps
  have kick : inverseKick f ∈ axialOps := star_mem kick_mem
  rcases role with _ | _ | _ | _ | _ | _
  --> has : 0 < 4 ∨ f % 2 = 0  ⊢ receiverOp f 0 ∈ axialOps
  · exact own
  --> has : 0 + 1 < 4 ∨ f % 2 = 0  ⊢ receiverOp f (0 + 1) ∈ axialOps
  · exact one_mem _
  --> has : 0 + 1 + 1 < 4 ∨ f % 2 = 0  ⊢ receiverOp f (0 + 1 + 1) ∈ axialOps
  · exact sub_mem kick (one_mem _)
  --> has : 0 + 1 + 1 + 1 < 4 ∨ f % 2 = 0  ⊢ receiverOp f (0 + 1 + 1 + 1) ∈ axialOps
  · exact mul_mem (sub_mem (mul_mem proj_mem kick) (one_mem _)) own
  --> has : 0 + 1 + 1 + 1 + 1 < 4 ∨ f % 2 = 0  ⊢ receiverOp f (0 + 1 + 1 + 1 + 1) ∈ axialOps
  · exact h.echoes.isAxisymmetric_hole.seaValue_mem
  --> has : n✝ + 1 + 1 + 1 + 1 + 1 < 4 ∨ f % 2 = 0  ⊢ receiverOp f (n✝ + 1 + 1 + 1 + 1 + 1) ∈ axialOps
  · have round := h.echoes.isAxisymmetric_hole (σ := -1)
    --> round : IsAxisymmetric (hole (f / 2) (-1))
    exact mul_mem (mul_mem (mul_mem round.conjugate.seaValue_mem
      (sub_mem (one_mem _) (SMulMemClass.smul_mem _ round.ketBra_mem))) kick) own

/-- One crude bound serves for all roles, since it only multiplies tiny errors. -/
theorem norm_receiverOp : ‖receiverOp f role‖ ≤ 2 * mode_stretch f ^ 2 := by
  have own := (norm_star _).trans_le h.norm_familyOp
  --> own : ‖star (familyOp f)‖ ≤ mode_stretch f
  have kick := (norm_star _).trans_le (norm_kick_le h.lifts.1)
  --> kick : ‖star (mulOp (familyKick f))‖ ≤ 1
  have one : ‖(1 : Op)‖ ≤ 1 := ContinuousLinearMap.norm_id_le
  rcases role with _ | _ | _ | _ | _ | _ <;>
    [apply own.trans; apply one.trans; apply (norm_sub_le_of_le kick one).trans;
      apply (norm_mul_le_of_le (norm_sub_le_of_le
        (norm_mul_le_of_le (isStarProjection_fermiProj 1).norm_le kick) one) own).trans;
      apply ((norm_mulOp_seaValue _).trans h.echoes.norm_hole).trans;
      apply (norm_mul_le_of_le ((norm_feedOp h.lifts.1).trans h.echoes.norm_hole) own).trans]
  --> has : 0 < 4 ∨ f % 2 = 0  ⊢ mode_stretch f ≤ 2 * mode_stretch f ^ 2
  all_goals nlinarith [h.one_le_stretch]

/-- **The errors of the tables**, for all roles. -/
theorem near_pieceVec (lt : role < 6) (hj : j < mode_rank f role) :
    ‖veil role (receiverOp f role (slotVec f roleMode j) - pieceVec f role j)‖ ≤
      mode_table_error f role j := by
  have plain (lt : role < 5) :
      pieceVec f role j = slotVec f role j + if role = 4 then I • slotVec f 6 j else 0 := by
    interval_cases role <;> simp [pieceVec, mode_piece, h.sea.tableVec_zero, lowerDensity, slotVec]
  interval_cases role
  --> has : 0 < 4 ∨ f % 2 = 0;  lt : 0 < 6;  hj : j < mode_rank f 0
  --> plain : 0 < 5 → pieceVec f 0 j = slotVec f 0 j + if 0 = 4 then I • slotVec f 6 j else 0
  --> ⊢ ‖(veil 0) ((receiverOp f 0) (slotVec f 1 j) - pieceVec f 0 j)‖ ≤ mode_table_error f 0 j
  · simpa [plain, veil] using! h.near_hole hj
  --> has : 1 < 4 ∨ f % 2 = 0;  lt : 1 < 6;  hj : j < mode_rank f 1
  --> plain : 1 < 5 → pieceVec f 1 j = slotVec f 1 j + if 1 = 4 then I • slotVec f 6 j else 0
  --> ⊢ ‖(veil 1) ((receiverOp f 1) (slotVec f 1 j) - pieceVec f 1 j)‖ ≤ mode_table_error f 1 j
  · simp [plain, receiverOp, mode_table_error]
  --> has : 2 < 4 ∨ f % 2 = 0;  lt : 2 < 6;  hj : j < mode_rank f 2
  --> plain : 2 < 5 → pieceVec f 2 j = slotVec f 2 j + if 2 = 4 then I • slotVec f 6 j else 0
  --> ⊢ ‖(veil 2) ((receiverOp f 2) (slotVec f 1 j) - pieceVec f 2 j)‖ ≤ mode_table_error f 2 j
  · simpa [plain, veil] using h.near_undone hj
  --> has : 3 < 4 ∨ f % 2 = 0;  lt : 3 < 6;  hj : j < mode_rank f 3
  --> plain : 3 < 5 → pieceVec f 3 j = slotVec f 3 j + if 3 = 4 then I • slotVec f 6 j else 0
  --> ⊢ ‖(veil 3) ((receiverOp f 3) (slotVec f 1 j) - pieceVec f 3 j)‖ ≤ mode_table_error f 3 j
  · simpa [plain, veil] using h.near_undone_hole hj
  --> has : 4 < 4 ∨ f % 2 = 0;  lt : 4 < 6;  hj : j < mode_rank f 4
  --> plain : 4 < 5 → pieceVec f 4 j = slotVec f 4 j + if 4 = 4 then I • slotVec f 6 j else 0
  --> ⊢ ‖(veil 4) ((receiverOp f 4) (slotVec f 1 j) - pieceVec f 4 j)‖ ≤ mode_table_error f 4 j
  · simpa [plain] using h.echoes.near_echo hj
  --> has : 5 < 4 ∨ f % 2 = 0;  lt : 5 < 6;  hj : j < mode_rank f 5
  --> plain : 5 < 5 → pieceVec f 5 j = slotVec f 5 j + if 5 = 4 then I • slotVec f 6 j else 0
  --> ⊢ ‖(veil 5) ((receiverOp f 5) (slotVec f 1 j) - pieceVec f 5 j)‖ ≤ mode_table_error f 5 j
  · exact h.echoes.near_feed hj

end IsFamily

end Jellium.Sharp.Modes

end

end Jellium.Upper.Sharp.Modes.Role

section Jellium.Upper.Sharp.Modes.Place

/-!
# The exact modes, and the words that the nodes read

We make the tables and their mirror images exactly orthonormal. The errors of the words then have
three sources: this change, the tables for each role, and their rounding.

The main statements are `IsFamily.exists_exact` and `AreExact.near`.
-/

open Real Finset Numerics Jellium.Math Jellium.Kick Jellium.Dipoles Jellium.Sharp.Sea
open Complex (I)
open scoped Shortcuts ComplexConjugate ComplexInnerProductSpace

noncomputable section

namespace Jellium.Sharp.Modes

/-- The sheets, degrees and terms of a table's coefficients. -/
def indices (t : ℕ) : Finset (Σ _ : ℕ, Label) := (range (sea_sheets t)).sigma fun s =>
  (range (sea_degrees t)).sigma fun l => range (sea_terms t s l)

/-- The function that one of these coefficients multiplies. -/
def indexVec (t : ℕ) (x : Σ _ : ℕ, Label) : Orbital :=
  basis (sea_panel t x.1) x.2.1 x.2.2 (sea_order t)

/-- What the words for one role of mode `j` stand for. -/
def wordVec (f role j : ℕ) : Orbital :=
  letI t := mode_table f role j
  ∑ x ∈ indices t,
    LeadingOrder.centre (mode_word (mode_row f role j x.1 x.2.1 + x.2.2)) • indexVec t x

/-- The words for one role of mode `j` have room for all the tables that they combine. -/
def HasWords (f role j : ℕ) : Prop :=
  letI t := mode_table f role j
  sea_order t = mode_order f j ∧ sea_first_panel t = role / 4 ∧
  ∀ e < 3, mode_covers t (mode_piece f role j e) = 1

/-- The table in one slot of the mode at place `i`. -/
abbrev placeVec (f slot i : ℕ) : Orbital := placed (mode_order f) (slotVec f slot) i

/-- The modes `χ` are close to the tables of family `f`, and have the same span. -/
structure AreExact (f : ℕ) (χ : ℕ → Orbital) : Prop extends IsModes χ, IsFamily f where
  particle (i : ℕ) : 𝐏 (χ i) = 0
  image (j : ℕ) : ‖χ (2 * j + 1)‖ = if mode_order f j = 0 then 0 else ‖χ (2 * j)‖
  close : ∀ i < 2 * mode_count f, projBeyond χ (2 * mode_count f) (placeVec f roleMode i) = 0 ∧
    ‖χ i - placeVec f roleMode i‖ ≤ 1.5e-9

variable {f role i j t u first last : ℕ} {x : Σ _ : ℕ, Label} {χ : ℕ → Orbital}

/-! ### Words -/

theorem mem_indices : x ∈ indices t ↔ x.2.2 ∈ range (sea_terms t x.1 x.2.1) := by
  have := @term_spec t x.1 x.2.1 x.2.2
  --> this : x.snd.snd ∈ range (sea_terms t x.fst x.snd.fst) → sea_order t ≤ x.snd.fst ∧ x.snd.snd < sea_most_terms ∧ x.snd.fst < sea_degrees t ∧ x.fst < sea_sheets t
  simp only [indices, mem_sigma]; /-> ⊢ x.fst ∈ range (sea_sheets t) ∧ x.snd.fst ∈ range (sea_degrees t) ∧ … ↔ x.snd.snd ∈ range (sea_terms t x.fst x.snd.fst) -/ grind

theorem norm_sum_indices (c : (Σ _ : ℕ, Label) → ℂ) :
    ‖∑ x ∈ indices t, c x • indexVec t x‖ = rss (indices t) c := by
  have : Orthonormal ℂ fun x : indices t => indexVec t x :=
    orthonormal_iff_ite.2 fun ⟨⟨s, l, n⟩, h⟩ ⟨⟨s', l', n'⟩, h'⟩ =>
      (inner_basis (order_le (mem_indices.1 h)) (order_le (mem_indices.1 h'))
        (by simp [sea_panel])).trans
        (if_congr (by simp [sea_panel, and_assoc]) rfl rfl)
  rw [← sum_coe_sort, norm_combination this, rss, rss, ← sum_coe_sort (indices t)]

theorem tableVec_eq_of_covers (h : mode_covers t u = 1) :
    tableVec u = ∑ x ∈ indices t, (sea_coeff u x.1 x.2.1 x.2.2 : ℂ) • indexVec t x := by
  have spec {x} (hx : x ∈ indices u) :=
    have ⟨_, _, hl, hs⟩ := term_spec (mem_indices.1 hx); holds_iff.1 h _ hs _ hl
  --> spec : ∀ {x : (_ : ℕ) × Label}, x ∈ indices u → sea_order u = sea_order t ∧ sea_first_panel u = sea_first_panel t ∧ sea_terms u x.fst x.snd.fst ≤ sea_terms t x.fst x.snd.fst
  simp only [tableVec, sheet, sum_sigma']
  --> ⊢ ∑ x ∈ (range (sea_sheets u)).sigma fun a => (range (sea_degrees u)).sigma fun a_1 => range (sea_terms u a a_1), … • basis (sea_panel u x.fst) x.snd.fst x.snd.snd ↑(sea_order u) = ∑ x ∈ indices t, ↑(sea_coeff u x.fst x.snd.fst x.snd.snd) • indexVec t x
  refine sum_subset_zero_on_sdiff (s₁ := indices u) (fun x hx => ?_) (fun x hx => ?_) fun x hx => ?_
  --> x : (_ : ℕ) × Label;  hx : x ∈ indices u  ⊢ x ∈ indices t
  · exact mem_indices.2 (range_mono (spec hx).2.2 (mem_indices.1 hx))
  --> x : (_ : ℕ) × Label;  hx : x ∈ indices t \ indices u
  --> ⊢ ↑(sea_coeff u x.fst x.snd.fst x.snd.snd) • indexVec t x = 0
  · rw [sea_coeff_eq, ite_eq_right (by grind [mem_indices]), zero_smul]
  --> x : (_ : ℕ) × Label;  hx : x ∈ indices u
  --> ⊢ ↑(sea_coeff u x.fst x.snd.fst x.snd.snd) • basis (sea_panel u x.fst) x.snd.fst x.snd.snd ↑(sea_order u) = ↑(sea_coeff u x.fst x.snd.fst x.snd.snd) • indexVec t x
  · simp only [indexVec, sea_panel, spec hx]

namespace HasWords

theorem mem (h : HasWords f role j) : wordVec f role j ∈ ofOrder (mode_order f j) :=
  h.1 ▸ sum_mem fun _ hx => Submodule.smul_mem _ _ (basis_mem (order_le (mem_indices.1 hx)))

/-- The checker measures the rounding of the words. -/
theorem rounding (h : HasWords f role j) :
    ‖wordVec f role j - pieceVec f role j‖ = mode_rounding f role j := by
  have : pieceVec f role j = ∑ x ∈ indices (mode_table f role j),
      (mode_entry f role j 0 x.1 x.2.1 x.2.2 + I * mode_entry f role j 1 x.1 x.2.1 x.2.2) •
        indexVec (mode_table f role j) x := by
    simp (disch := omega) only [pieceVec, tableVec_eq_of_covers (h.2.2 _ _), lowerDensity, map_sum,
      map_smul, smul_sum, ← sum_add_distrib, ← sum_sub_distrib]
    refine sum_congr rfl fun x hx => ?_
    --> x : (_ : ℕ) × Label;  hx : x ∈ indices (mode_table f role j)  ⊢ (long)
    rw [indexVec, inversion_basis (order_le (mem_indices.1 hx))]
    match_scalars
    --> ⊢ ↑(sea_coeff (mode_piece f role j 0) x.fst x.snd.fst x.snd.snd) + I * ↑(sea_coeff (mode_piece f role j 1) x.fst x.snd.fst x.snd.snd) - (↑(mode_end (f / 2) j 0) - I * ↑(mode_end (f / 2) j 1)) * ((1 + I) / 2 * ↑(sea_coeff (mode_piece f role j 2) x.fst x.snd.fst x.snd.snd) + (1 - I) / 2 * (↑(sea_coeff (mode_piece f role j 2) x.fst x.snd.fst x.snd.snd) * (-1) ^ x.snd.fst)) = … + …
    obtain ⟨k, e | e⟩ := x.2.1.even_or_odd' <;> simp [mode_entry, e, pow_succ, Nat.add_mod] <;>
      grind [Complex.I_sq]
  simp only [this, wordVec, ← sum_sub_distrib, ← sub_smul, norm_sum_indices]
  --> ⊢ (rss (indices (mode_table f role j)) fun x => LeadingOrder.centre (mode_word (mode_row f role j x.fst x.snd.fst + x.snd.snd)) - (↑(mode_entry f role j 0 x.fst x.snd.fst x.snd.snd) + I * ↑(mode_entry f role j 1 x.fst x.snd.fst x.snd.snd))) = mode_rounding f role j
  norm_num [rss, indices, sum_sigma, mode_rounding, Complex.sq_norm, Complex.normSq_apply, ← sq,
    LeadingOrder.centre, mode_sheets, mode_degrees, mode_terms]

/-- The mirror image has the same words. -/
theorem modeTab_eq (h : HasWords f role (i / 2)) :
    modeTab f role i = placed (mode_order f) (wordVec f role) i := by
  have : wordVec f role (i / 2) = ∑ s ∈ range (mode_sheets f role (i / 2)),
      ∑ l ∈ Ico (mode_order f (i / 2)) (mode_degrees f role (i / 2)),
      ∑ n ∈ range (mode_terms f role (i / 2) s l),
      LeadingOrder.centre (mode_word (mode_row f role (i / 2) s l + n)) •
        basis (role / 4 + 2 * s) l n (mode_order f (i / 2)) := by
    simp only [wordVec, indices, sum_sigma, indexVec, sea_panel, h.1, h.2.1, mode_degrees]
    exact sum_congr rfl fun s _ => .symm <| sum_subset (by grind) fun l _ out =>
      sum_eq_zero fun n hn => (out (by grind [term_spec hn, h.1])).elim
  rw [modeTab, placed, this, neg_one_pow_eq_pow_mod_two]
  rcases i.mod_two_eq_zero_or_one with e | e <;> simp [e]
  --> e : i % 2 = 1  ⊢ (long)
  congr! 5 with _ _ s _ l hl
  --> a✝² : ¬mode_order f (i / 2) = 0;  s : ℕ;  a✝¹ : s ∈ range (mode_sheets f role (i / 2));  l : ℕ
  --> hl : l ∈ Ico (mode_order f (i / 2)) (mode_degrees f role (i / 2))
  --> a✝ : x✝ ∈ range (mode_terms f role (i / 2) s l)
  --> ⊢ basis (role / 4 + 2 * s) l x✝ (-↑(mode_order f (i / 2))) = reflect (basis (role / 4 + 2 * s) l x✝ ↑(mode_order f (i / 2)))
  rw [reflect_basis (mem_Ico.1 hl).1]

end HasWords

/-! ### Exact modes -/

/-- The tables and their mirror images are so nearly orthonormal that we can make them exactly
so. -/
theorem IsFamily.exists_exact (h : IsFamily f) : ∃ χ, AreExact f χ := by
  have mode {i} (hi : i < 2 * mode_count f) := h.modes (i / 2) (by omega)
  --> mode : ∀ {i : ℕ}, i < 2 * mode_count f → IsMode f (i / 2)
  obtain ⟨χ, modes, span, zero, close⟩ := exists_modes (n := 2 * mode_count f)
    (v := fun i => if i < 2 * mode_count f then placeVec f roleMode i else 0) (by grind [h.count])
    fun i k ne => by
      --> i k : ℕ;  ne : (if i < 2 * mode_count f then placeVec f 1 i else 0) ≠ 0
      --> ⊢ ‖⟪if i < 2 * mode_count f then placeVec f 1 i else 0, if k < 2 * mode_count f then placeVec f 1 k else 0⟫ - if i = k then 1 else 0‖ ≤ 1e-11
      obtain ⟨hi, ne⟩ := ite_ne_right_iff.1 ne
      --> hi : i < 2 * mode_count f;  ne : placeVec f 1 i ≠ 0
      have there : i % 2 ≤ mode_order f (i / 2) := by grind [placed]
      by_cases hk : k < 2 * mode_count f
      swap
      --> hk : ¬k < 2 * mode_count f
      · norm_num [hk, show i ≠ k by omega]
      --> hk : k < 2 * mode_count f
      have := (mode hi).overlaps (k / 2) (by omega)
      --> this : |mode_overlap f (i / 2) (k / 2) - if i / 2 = k / 2 then 1 else 0| ≤ 1e-11
      simp only [hi, hk, ite_true, inner_placed ((mode hi).mem 1) ((mode hk).mem 1),
        (mode hi).inner_eq (mode hk)]
      --> ⊢ ‖(if i % 2 = k % 2 ∧ i % 2 ≤ mode_order f (i / 2) then ↑(mode_overlap f (i / 2) (k / 2)) else 0) - if i = k then 1 else 0‖ ≤ 1e-11
      split_ifs at this ⊢ <;> first | omega | exact_mod_cast this | norm_num
  --> χ : ℕ → Orbital;  modes : IsModes χ
  --> span : ∀ (i : ℕ), χ i ∈ Submodule.span ℂ (Set.range fun i => if i < 2 * mode_count f then placeVec f 1 i else 0)
  --> zero : ∀ (i : ℕ), (if i < 2 * mode_count f then placeVec f 1 i else 0) = 0 → χ i = 0
  --> close : ∀ i < 2 * mode_count f, (projBeyond χ (2 * mode_count f)) (if i < 2 * mode_count f then placeVec f 1 i else 0) = 0 ∧ ‖χ i - if i < 2 * mode_count f then placeVec f 1 i else 0‖ ≤ 15e-10
  simp +contextual only [ite_true] at close
  --> close : ∀ i < 2 * mode_count f, (projBeyond χ (2 * mode_count f)) (placeVec f 1 i) = 0 ∧ ‖χ i - placeVec f 1 i‖ ≤ 15e-10
  refine ⟨χ, modes, h, fun i => ?_, fun j => ?_, close⟩
  swap
  --> j : ℕ  ⊢ ‖χ (2 * j + 1)‖ = if mode_order f j = 0 then 0 else ‖χ (2 * j)‖
  · -- The norms are 0 or 1, and close to those of the tables.
    have near (i hi) := (abs_norm_sub_norm_le ..).trans (close i hi).2
    --> near : ∀ i < 2 * mode_count f, |‖χ i‖ - ‖placeVec f 1 i‖| ≤ 15e-10
    have each (i) := And.intro (modes.unit i) (And.intro (near i) (zero i))
    --> each : ∀ (i : ℕ), (χ i = 0 ∨ ‖χ i‖ = 1) ∧ (i < 2 * mode_count f → |‖χ i‖ - ‖placeVec f 1 i‖| ≤ 15e-10) ∧ ((if i < 2 * mode_count f then placeVec f 1 i else 0) = 0 → χ i = 0)
    have := And.intro (each (2 * j)) (each (2 * j + 1))
    simp only [placeVec, placed_even, placed_odd] at this
    clear * - this
    grind (splits := 20) [norm_reflect, norm_zero]
  --> i : ℕ  ⊢ 𝐏 (χ i) = 0
  refine LinearMap.eqOn_span (f := (𝐏).toLinearMap) (g := 0)
    (Set.forall_mem_range.2 fun k => ?_) (span i)
  --> k : ℕ
  --> ⊢ ↑𝐏 (if k < 2 * mode_count f then placeVec f 1 k else 0) = 0 (if k < 2 * mode_count f then placeVec f 1 k else 0)
  split_ifs with hk
  --> hk : k < 2 * mode_count f  ⊢ ↑𝐏 (placeVec f 1 k) = 0 (placeVec f 1 k)
  · exact (apply_placed proj_mem).trans (by simp [placed, (mode hk).particle])
  --> hk : ¬k < 2 * mode_count f  ⊢ ↑𝐏 0 = 0 0
  · simp

theorem le_mode_worst {m orders : ℕ} (lt : m < orders) :
    ∑ j ∈ range (last - first) with mode_order f (first + j) = m,
        mode_fault f role (first + j) ^ 2 ≤
      mode_worst f role first last orders := by
  induction lt with
  --> ⊢ … ≤ mode_worst f role first last m.succ
  | refl => rw [mode_worst]; /-> ⊢ … ≤ if m.succ = 0 then 0 else max (mode_worst f role first last (m.succ - 1)) (∑ j ∈ range (last - first), if mode_order f (first + j) = m.succ - 1 then mode_fault f role (first + j) ^ 2 else 0) -/ simp [sum_filter]
  --> a✝ : m.succ.le m✝
  --> ih : ∑ j ∈ range (last - first) with mode_order f (first + j) = m, mode_fault f role (first + j) ^ 2 ≤ mode_worst f role first last m✝
  --> ⊢ … ≤ mode_worst f role first last m✝.succ
  | step _ ih => rw [mode_worst]; /-> ⊢ … ≤ if m✝.succ = 0 then 0 else max (mode_worst f role first last (m✝.succ - 1)) (∑ j ∈ range (last - first), if mode_order f (first + j) = m✝.succ - 1 then mode_fault f role (first + j) ^ 2 else 0) -/ simp [ih]

namespace AreExact

variable (h : AreExact f χ)
include h

/-- **The matrix of the errors** of some modes, if `W` stands for their functions in one role. -/
theorem columnsLe_errors {W : ℕ → Orbital} (six : role < 6) (has : role < 4 ∨ f % 2 = 0)
    (le : last ≤ mode_rank f role)
    (hW : ∀ j < mode_rank f role,
      W j ∈ ofOrder (mode_order f j) ∧ ‖W j - pieceVec f role j‖ ≤ mode_rounding f role j) :
    ColumnsLe (Ico (2 * first) (2 * last))
      (fun i => veil role (receiverOp f role (χ i) - placed (mode_order f) W i))
      (mode_range_error f role first last) := by
  have rank := (holds_iff.1 (h.roles role six)).2.1
  --> rank : mode_rank f role ≤ mode_count f
  obtain ⟨axial, norm⟩ := And.intro (h.receiverOp_mem has) (h.norm_receiverOp has)
  --> axial : receiverOp f role ∈ axialOps;  norm : ‖receiverOp f role‖ ≤ 2 * mode_stretch f ^ 2
  have mem (j) (hj : j < last) := apply_mem (veil_mem (role := role)) <|
    sub_mem (apply_mem axial ((h.modes j (by omega)).mem 1)) (hW j (by omega)).1
  --> mem : ∀ j < last, (veil role) ((receiverOp f role) (slotVec f 1 j) - W j) ∈ ofOrder ↑(mode_order f j)
  refine ColumnsLe.add (w := fun i => veil role (receiverOp f role (χ i - placeVec f roleMode i)))
    (.of_sq_le (norm_sum_placed (c := fun _ => _) mem
      (norm_sum_orders (fun j hj => mem _ (by grind)) fun k hk => ?_))) (.of_rss_le ?_)
    fun i _ => by simp only [placed_sub, map_sub, apply_placed axial, apply_placed veil_mem]; /-> i : ℕ;  x✝ : i ∈ Ico (2 * first) (2 * last)  ⊢ (veil role) ((receiverOp f role) (χ i)) - placed (mode_order f) (fun x => (veil role) (W x)) i = placed (mode_order f) (fun j => (veil role) ((receiverOp f role) (slotVec f 1 j))) i - placed (mode_order f) (fun x => (veil role) (W x)) i + ((veil role) ((receiverOp f role) (χ i)) - placed (mode_order f) (fun j => (veil role) ((receiverOp f role) (slotVec f 1 j))) i) -/ abel
  --> k : ℕ;  hk : k ∈ range (last - first)
  --> ⊢ ∑ j ∈ range (last - first) with mode_order f (first + j) = mode_order f (first + k), ‖(veil role) ((receiverOp f role) (slotVec f 1 (first + j)) - W (first + j))‖ ^ 2 ≤ mode_worst f role first last (mode_levels f)
  · grw [← le_mode_worst (h.modes (first + k) (by grind)).order_lt]
    --> ⊢ … ≤ ∑ j ∈ range (last - first) with mode_order f (first + j) = mode_order f (first + k), mode_fault f role (first + j) ^ 2
    gcongr with j hj
    --> j : ℕ;  hj : j ∈ {j ∈ range (last - first) | mode_order f (first + j) = mode_order f (first + k)}
    --> ⊢ ‖(veil role) ((receiverOp f role) (slotVec f 1 (first + j)) - W (first + j))‖ ≤ mode_fault f role (first + j)
    have lt : first + j < mode_rank f role := by grind
    simpa only [mode_fault, ite_eq_left lt, sub_add_sub_cancel] using
      norm_veil_add (h.near_pieceVec has six lt) ((norm_sub_rev ..).trans_le (hW _ lt).2)
  --> ⊢ (rss (Ico (2 * first) (2 * last)) fun i => (veil role) ((receiverOp f role) (χ i - placeVec f 1 i))) ≤ √↑(2 * (last - first)) * (3e-9 * mode_stretch f ^ 2)
  · grw [rss_le_card (mul_nonneg ((norm_nonneg _).trans norm) (by norm_num)) fun i hi =>
        norm_veil_le.trans <|
          ContinuousLinearMap.le_of_opNorm_le_of_le _ norm (h.close i (by grind)).2,
      Nat.card_Ico, Nat.mul_sub]
    --> ⊢ 2 * mode_stretch f ^ 2 * 15e-10 * √↑(2 * last - 2 * first) ≤ √↑(2 * last - 2 * first) * (3e-9 * mode_stretch f ^ 2)
    linarith

/-- The errors of all the holes. -/
theorem columnsLe_slip :
    ColumnsLe (range (2 * mode_count f))
      (fun i => star (familyOp f) (χ i) - placeVec f roleHole i) (mode_slip f) := by
  rw [range_eq_Ico]
  --> ⊢ ColumnsLe (Ico 0 (2 * mode_count f)) (fun i => (star (familyOp f)) (χ i) - placeVec f 0 i) (mode_slip f)
  exact h.columnsLe_errors (role := 0) (first := 0) (by simp) (by simp) le_rfl fun j hj =>
    ⟨(h.modes j hj).mem 0, by
      --> j : ℕ;  hj : j < mode_rank f 0  ⊢ ‖slotVec f 0 j - pieceVec f 0 j‖ ≤ mode_rounding f 0 j
      simp [pieceVec, mode_piece, h.sea.tableVec_zero, lowerDensity, slotVec, mode_rounding]⟩

/-- **The errors of a band's words.** -/
theorem near (lt : role < 6) (words : ∀ j < mode_rank f role, HasWords f role j)
    {b : ℕ} (hb : b < mode_role_bands f role) (v : Orbital) (size : ℝ) (big : heft role v ≤ size) :
    rss (band b) (fun i => ⟪receiver f role (χ i) - modeTab f role i, v⟫) ≤
      mode_error f role b * size := by
  obtain ⟨has, -, le⟩ := holds_iff.1 (h.roles role lt)
  --> has : mode_role_bands f role = 0 ∨ role < 4 ∨ f % 2 = 0
  --> le : ∀ b < mode_role_bands f role + 1, mode_cut b ≤ mode_rank f role
  specialize le (b + 1) (by omega)
  --> le : mode_cut (b + 1) ≤ mode_rank f role
  obtain ⟨w, small, same⟩ := exists_unveiled role v
  --> w : Orbital;  small : ‖w‖ ≤ heft role v;  same : ∀ (x : Orbital), ⟪(veil role) x, w⟫ = ⟪x, v⟫
  have spans := h.columnsLe_errors (first := mode_cut b) lt (by omega) le
    fun j hj => ⟨(words j hj).mem, (words j hj).rounding.le⟩
  --> spans : ColumnsLe (Ico (2 * mode_cut b) (2 * mode_cut (b + 1))) (fun i => (veil role) ((receiverOp f role) (χ i) - placed (mode_order f) (wordVec f role) i)) (mode_range_error f role (mode_cut b) (mode_cut (b + 1)))
  refine (rss_congr fun i hi => ?_).trans_le
    (le_mul_of_le_mul_of_nonneg_left (spans.rss_le w) (small.trans big) spans.1)
  --> i : ℕ;  hi : i ∈ band b
  --> ⊢ ‖…‖ = ‖⟪(veil role) ((receiverOp f role) (χ i) - placed (mode_order f) (wordVec f role) i), w⟫‖
  rw [same, receiver_eq, (words _ (by grind [band])).modeTab_eq]

end AreExact

end Jellium.Sharp.Modes

end

end Jellium.Upper.Sharp.Modes.Place

section Jellium.Upper.Sharp.Modes.Remainder

/-!
# What the modes of one order leave

A hole `k` plus its particle `Z k` is a kicked hole. So if we add any other particle to `k`, and
undo the kick, then what isn't in the sea measures the error of that particle. The square of this
error is a quadratic form in `k`. Its matrix needs only the kick's table and the holes of the modes.

Our guess for `Z` is `∑ |χ⟩ ⟨R|`, with the tables of the modes `χ` and of their holes `R`. The main
statements are `IsFamily.norm_error_le` and `IsFamily.norm_error_sq`.
-/

open Real Finset Numerics Jellium.Math Jellium.Kick Jellium.Dipoles Jellium.Sharp.Sea
open Jellium.Sharp.HigherOrder
open scoped Shortcuts ComplexConjugate ComplexInnerProductSpace

noncomputable section

namespace Jellium.Sharp.Modes

section Definitions

variable (f m : ℕ)

/-- The projection on the low holes of order `m`. -/
abbrev lowPart : Op := orderProj (mode_levels f) m

/-- What the kick does to a hole, according to its table. -/
abbrev kickOp : Op := 1 + localOp (tableVec (mode_kick f))

/-- The modes of order `m`. -/
def members : Finset ℕ := {j ∈ range (mode_count f) | mode_order f j = m}

/-- The operator `∑ |V j⟩ ⟨R j|`, where `R j` are the holes of the modes of order `m`. -/
def memberOp (V : ℕ → Orbital) : Op := dyads (members f m) V (slotVec f roleHole)

/-- A bound on the norm of `memberOp`, if `x j` bounds that of `V j`. -/
def memberSum (x : ℕ → ℝ) : ℝ := ∑ j ∈ members f m, sea_norm (mode_table f roleHole j) * x j

/-- Our guess for the amplitude. -/
abbrev guess : Op := memberOp f m (slotVec f roleMode)

/-- From the tables, this gives nearly the low holes that the inverse kick makes of a hole and its
guess. It is the matrix `B` of `Rests.py`. -/
def undoneOp : Op :=
  star (kickOp f) + memberOp f m fun j => star (kickOp f) (lowPart f m (slotVec f roleHole j))

/-- A bound on the norm of what the checker rounds away from a matrix. -/
def rounding : ℝ := mode_width f m * (mode_haze f / 2 ^ 58)

end Definitions

variable {f m j : ℕ} {k v : Orbital} {V : ℕ → Orbital}

@[grind =] theorem mem_members : j ∈ members f m ↔ j < mode_count f ∧ mode_order f j = m := by
  simp [members]

theorem lowPart_proj : lowPart f m (𝐏 v) = lowPart f m v := congr($orderProj_mul_proj v)

theorem proj_of_low (low : lowPart f m k = k) : 𝐏 k = k := by
  rw [← low, ← mul_apply_eq_comp, proj_mul_orderProj]

theorem norm_lowPart_le (f m : ℕ) {a : ℝ} (h : ‖v‖ ≤ a) : ‖lowPart f m v‖ ≤ a :=
  ((isStarProjection_orderProj ..).norm_apply_le v).trans h

theorem inner_lowPart (low : lowPart f m k = k) : ⟪k, lowPart f m v⟫ = ⟪k, v⟫ := by
  rw [← (isStarProjection_orderProj ..).inner_left, low]

theorem norm_inverseKick : ‖inverseKick f v‖ = ‖v‖ := by
  rw [← norm_kick (isKick_shellKick (f % 2) (f / 2)), kick_undo (isKick_shellKick ..)]

theorem memberOp_mem {S : Submodule ℂ Orbital}
    (mem : ∀ j < mode_count f, mode_order f j = m → V j ∈ S) : memberOp f m V k ∈ S := by
  rw [memberOp, dyads_apply]
  --> ⊢ ∑ i ∈ members f m, ⟪slotVec f 0 i, k⟫ • V i ∈ S
  exact sum_mem fun j hj => S.smul_mem _ ((mem_members.1 hj).elim (mem j))

theorem norm_memberOp {x : ℕ → ℝ} (le : ∀ j < mode_count f, mode_order f j = m → ‖V j‖ ≤ x j)
    (k : Orbital) : ‖memberOp f m V k‖ ≤ memberSum f m x * ‖k‖ := by
  simp only [memberSum, ← norm_slotVec]
  --> ⊢ ‖(memberOp f m V) k‖ ≤ (∑ x_1 ∈ members f m, ‖slotVec f 0 x_1‖ * x x_1) * ‖k‖
  exact ContinuousLinearMap.le_of_opNorm_le _
    (norm_dyads_le fun j hj => (mem_members.1 hj).elim (le j)) k

theorem norm_holes (f m : ℕ) (k : Orbital) :
    ‖memberOp f m (slotVec f roleHole) k‖ ≤
      memberSum f m (sea_norm <| mode_table f roleHole ·) * ‖k‖ :=
  norm_memberOp (fun _ _ _ => (norm_slotVec 0).le) k

namespace IsFamily

variable (h : IsFamily f)
include h

/-- **The error of any particle `v` as a guess.** Most of a particle stays one, if we undo the
kick. -/
theorem norm_error_le (hole : 𝐏 k = k) (particle : 𝐏 v = 0) :
    ‖familyOp f k - v‖ ≤ mode_stretch f * ‖inverseKick f (k + v) - 𝐏 (inverseKick f (k + v))‖ := by
  rw [mode_stretch, one_div, le_inv_mul_iff₀ (sqrt_pos.2 (sub_pos.2 h.lifts.lt)), norm_sub_rev]
  --> ⊢ √(1 - sea_peak f) * ‖v - (familyOp f) k‖ ≤ ‖(inverseKick f) (k + v) - 𝐏 ((inverseKick f) (k + v))‖
  refine (h.lifts.conjugate.particle ?_).2.trans_eq (congrArg _ ?_)
  --> ⊢ 𝐏 (v - (familyOp f) k) = 0
  · rw [map_sub, ← mul_apply_eq_comp, familyOp, proj_mul_amplitude]; /-> ⊢ 𝐏 v - 0 k = 0 -/ simpa
  --> ⊢ (mulOp fun z => (starRingEnd ℂ) (familyKick f z)) (v - (familyOp f) k) - 𝐏 ((mulOp fun z => (starRingEnd ℂ) (familyKick f z)) (v - (familyOp f) k)) = …
  simp only [← star_mulOp h.lifts.memLp, familyOp, map_sub, map_add, undo_kick h.lifts.1,
    eq_sub_of_add_eq' (mulOp_seaInverse h.lifts.weak hole).symm,
    fermiProj_seaInverse h.lifts.weak hole]
  --> ⊢ (star (mulOp (familyKick f))) v - ((seaInverse 1 (familyKick f)) k - (star (mulOp (familyKick f))) k) - (𝐏 ((star (mulOp (familyKick f))) v) - ((seaInverse 1 (familyKick f)) k - 𝐏 ((star (mulOp (familyKick f))) k))) = (inverseKick f) k + (inverseKick f) v - (𝐏 ((inverseKick f) k) + 𝐏 ((inverseKick f) v))
  abel

/-- The inverse kick hardly changes a high hole. -/
theorem norm_undo_high {e : ℝ} (hole : 𝐏 v = v) (le : ‖v - lowProj (mode_levels f) v‖ ≤ e) :
    ‖star (localOp (exactFactor f)) (v - lowProj (mode_levels f) v)‖ ≤ mode_escape f * e := by
  rw [star_localOp_exactFactor]
  --> ⊢ ‖𝐏 ((inverseKick f) (v - (lowProj (mode_levels f)) v) - (v - (lowProj (mode_levels f)) v))‖ ≤ mode_escape f * e
  refine norm_fermiProj_apply_le <|
    (ContinuousLinearMap.le_of_opNorm_le_of_le _ h.escape le).trans_eq' ?_
  --> ⊢ ‖(localOp (exactFactor f) * (1 - lowProj (mode_levels f))) (v - (lowProj (mode_levels f)) v)‖ = ‖… - (v - (lowProj (mode_levels f)) v)‖
  rw [← norm_inverseKick (f := f), norm_sub_rev (inverseKick f _)]
  --> ⊢ ‖(inverseKick f) (… (v - (lowProj (mode_levels f)) v))‖ = ‖v - (lowProj (mode_levels f)) v - …‖
  simp only [localOp_kickVec h.lifts.1, mul_apply_eq_comp, _root_.sub_apply, one_apply_eq_self,
    map_sub (lowProj _), (isStarProjection_lowProj _).apply_apply, sub_self, sub_zero, map_sub 𝐏,
    hole, proj_lowProj, map_sub (inverseKick f), undo_kick h.lifts.1]

/-! ### Our guess -/

theorem proj_guess : 𝐏 (guess f m k) = 0 :=
  memberOp_mem (S := LinearMap.ker (𝐏).toLinearMap) fun j hj _ => (h.modes j hj).particle

/-- The squared norm of the guess is nearly the form `R R*`, because the modes are nearly
orthonormal. -/
theorem norm_guess_sq (m : ℕ) (k : Orbital) :
    ‖guess f m k‖ ^ 2 ≤ ⟪k, memberOp f m (slotVec f roleHole) k⟫.re +
      1e-11 * (memberSum f m (fun _ => 1) * ‖k‖) ^ 2 := by
  let y (p) := ⟪slotVec f roleHole p, k⟫
  let χ := slotVec f roleMode
  have : ⟪memberOp f m χ k, memberOp f m χ k⟫ - ⟪k, memberOp f m (slotVec f roleHole) k⟫ =
      ∑ p ∈ members f m, ∑ q ∈ members f m,
        y p * (conj (y q) * (⟪χ q, χ p⟫ - if q = p then 1 else 0)) := by
    simp +contextual only [memberOp, dyads_apply, inner_sum, sum_inner, inner_smul_left,
      inner_smul_right, mul_sub, sum_sub_distrib, ← mul_sum, mul_ite, mul_one, mul_zero,
      sum_ite_eq', ite_true, y, χ, inner_conj_symm]
  rw [← sub_le_iff_le_add', norm_sq_eq_re_inner (𝕜 := ℂ), RCLike.re_to_complex, ← Complex.sub_re,
    this, memberSum, sum_mul, sq, sum_mul_sum]
  --> ⊢ (∑ p ∈ members f m, ∑ q ∈ members f m, y p * ((starRingEnd ℂ) (y q) * (⟪χ q, χ p⟫ - if q = p then 1 else 0))).re ≤ 1e-11 * ∑ i ∈ members f m, ∑ j ∈ members f m, sea_norm (mode_table f 0 i) * 1 * ‖k‖ * (sea_norm (mode_table f 0 j) * 1 * ‖k‖)
  simp only [mul_sum, ← norm_slotVec]
  --> ⊢ … ≤ ∑ x ∈ members f m, ∑ i ∈ members f m, 1e-11 * (‖slotVec f 0 x‖ * 1 * ‖k‖ * (‖slotVec f 0 i‖ * 1 * ‖k‖))
  refine (Complex.re_le_norm _).trans
    (norm_sum_le_of_le _ fun p hp => norm_sum_le_of_le _ fun q hq => ?_)
  --> p : ℕ;  hp : p ∈ members f m;  q : ℕ;  hq : q ∈ members f m
  --> ⊢ ‖…‖ ≤ 1e-11 * (‖slotVec f 0 p‖ * 1 * ‖k‖ * (‖slotVec f 0 q‖ * 1 * ‖k‖))
  rw [mem_members] at hp hq
  --> hp : p < mode_count f ∧ mode_order f p = m;  hq : q < mode_count f ∧ mode_order f q = m
  have near : ‖⟪χ q, χ p⟫ - if q = p then 1 else 0‖ ≤ 1e-11 := by
    rw [(h.modes q hq.1).inner_eq (h.modes p hp.1)]
    --> ⊢ ‖↑(mode_overlap f q p) - if q = p then 1 else 0‖ ≤ 1e-11
    have := (h.modes q hq.1).overlaps p hp.1
    --> this : |mode_overlap f q p - if q = p then 1 else 0| ≤ 1e-11
    split_ifs at this ⊢ <;> exact_mod_cast this
  grw [norm_mul, norm_mul, near, Complex.norm_conj, norm_inner_le_norm, norm_inner_le_norm]
  --> ⊢ ‖slotVec f 0 p‖ * ‖k‖ * (‖slotVec f 0 q‖ * ‖k‖ * 1e-11) ≤ …
  linarith

/-- The low holes that the inverse kick makes of a hole and its guess. -/
theorem near_undoneOp :
    ‖lowPart f m (inverseKick f (k + guess f m k)) - lowPart f m (undoneOp f m k)‖ ≤
      (sea_error (mode_kick f) * (1 + memberSum f m (sea_norm <| mode_table f roleHole ·)) +
        memberSum f m fun j =>
          letI t := mode_table f roleHole j
          mode_residual f t 0 + mode_escape f * mode_beyond (mode_levels f) t) * ‖k‖ := by
  have kick := norm_lowPart_le f m <| norm_star_localOp_le h.tabled.near <|
    norm_add_le_of_le (le_refl ‖k‖) (norm_lowPart_le f m (norm_holes f m k))
  -- Each hole has a residual, and the matrices don't see its high part.
  --> kick : ‖(lowPart f m) ((star (localOp (kickVec (familyKick f) - tableVec (sea_kick_table f 11)))) (k + (lowPart f m) ((memberOp f m (slotVec f 0)) k)))‖ ≤ sea_error (sea_kick_table f 11) * (‖k‖ + (memberSum f m fun x => sea_norm (mode_table f 0 x)) * ‖k‖)
  have each (j hj) (e : mode_order f j = m) := by
    have mode := h.modes j hj
    --> hj : j < mode_count f;  mode : IsMode f j
    have := norm_add_le_of_le (h.residual (h.task 0 hj)).1
      (norm_lowPart_le f m (h.norm_undo_high mode.hole (mode.norm_high _)))
    rw [lowProj_eq (mode.mem 0), (mode.kind 1 one_lt_two).1, (holds_iff.1 h.jobs).2.2.2.2.1 j hj,
      e] at this
    --> this : ‖(orderProj (mode_levels f) ↑m) (testResidual 0 (exactFactor f) (tableVec ((fun slot => mode_table f slot j) 1)) (tableVec ((fun slot => mode_table f slot j) 0))) + (lowPart f m) ((star (localOp (exactFactor f))) (slotVec f 0 j - (orderProj (mode_levels f) ↑m) (slotVec f 0 j)))‖ ≤ mode_residual f ((fun slot => mode_table f slot j) 0) 0 + mode_escape f * mode_beyond (mode_levels f) (mode_table f 0 j)
    exact this
  refine le_of_eq_of_le (congrArg _ ?_)
    ((norm_add_le_of_le kick (norm_memberOp each k)).trans_eq (by rw [mode_kick]; /-> ⊢ sea_error (sea_kick_table f 11) * (‖k‖ + (memberSum f m …) * ‖k‖) + (memberSum f m fun j => mode_residual f ((fun slot => mode_table f slot j) 0) 0 + …) * ‖k‖ = (sea_error (sea_kick_table f 11) * (1 + memberSum f m fun x => sea_norm (mode_table f 0 x)) + memberSum f m fun j => mode_residual f (mode_table f 0 j) 0 + mode_escape f * mode_beyond (mode_levels f) (mode_table f 0 j)) * ‖k‖ -/ ring))
  have zero := congrArg (lowPart f m) (h.proj_guess (m := m) (k := k))
  --> zero : (lowPart f m) (𝐏 ((guess f m) k)) = (lowPart f m) 0  ⊢ (long)
  simp [undoneOp, memberOp, dyads_apply, testResidual, star_localOp_exactFactor, lowPart_proj,
    (isStarProjection_orderProj _ _).apply_apply, smul_sub, sum_add_distrib, slotVec,
    mode_kick] at zero ⊢
  --> zero : ∑ x ∈ members f m, ⟪tableVec (mode_table f 0 x), k⟫ • (lowPart f m) (tableVec (mode_table f 1 x)) = 0
  --> ⊢ (long)
  linear_combination (norm := abel) zero

/-- **A quadratic form bounds what the modes leave.** Its floor allows for two rounded matrices. -/
theorem norm_error_sq {B : Op} (low : lowPart f m k = k)
    (near : ‖lowPart f m (undoneOp f m k) - lowPart f m (B k)‖ ≤ rounding f m * ‖k‖) :
    ‖familyOp f k - guess f m k‖ ^ 2 ≤
      mode_stretch f ^ 2 * ((1 + mode_floor f m - rounding f m) * ‖k‖ ^ 2 +
        ⟪k, (memberOp f m (slotVec f roleHole) - star B * lowPart f m * B) k⟫.re) := by
  obtain ⟨proj, hole⟩ := And.intro (isStarProjection_orderProj (mode_levels f) m) (proj_of_low low)
  --> proj : IsStarProjection (orderProj (mode_levels f) ↑m);  hole : 𝐏 k = k
  grw [h.norm_error_le hole h.proj_guess, mul_pow, (isStarProjection_fermiProj 1).norm_sub_sq,
    norm_inverseKick, ← proj.norm_apply_le (𝐏 _), lowPart_proj]
  --> ⊢ mode_stretch f ^ 2 * (‖k + (guess f m) k‖ ^ 2 - ‖(lowPart f m) ((inverseKick f) (k + (guess f m) k))‖ ^ 2) ≤ …
  gcongr
  -- The tables give both squared norms, up to the floor.
  --> ⊢ ‖k + (guess f m) k‖ ^ 2 - … ≤ … + …
  have whole := (norm_add_sq_eq_norm_sq_add_norm_sq_of_inner_eq_zero _ _
    (inner_hole_particle hole h.proj_guess)).trans_le
    (add_le_add_right ((sq _).ge.trans (h.norm_guess_sq m k)) _)
  --> whole : ‖k + (guess f m) k‖ * ‖k + (guess f m) k‖ ≤ ‖k‖ * ‖k‖ + (⟪k, (memberOp f m (slotVec f 0)) k⟫.re + 1e-11 * ((memberSum f m fun x => 1) * ‖k‖) ^ 2)
  have size : ‖k + guess f m k‖ ≤ √(1 + memberSum f m (sea_norm <| mode_table f roleHole ·) +
      1e-11 * memberSum f m (fun _ => 1) ^ 2) * ‖k‖ := by
    grw [Complex.re_le_norm, norm_inner_le_norm, norm_holes] at whole
    --> whole : … ≤ ‖k‖ * ‖k‖ + (‖k‖ * ((memberSum f m fun x => sea_norm (mode_table f 0 x)) * ‖k‖) + …)
    rw [← sqrt_sq (norm_nonneg k), ← sqrt_mul' _ (sq_nonneg _)]
    --> ⊢ ‖k + (guess f m) k‖ ≤ √(… * ‖k‖ ^ 2)
    exact le_sqrt_of_sq_le (by linarith)
  --> size : ‖k + (guess f m) k‖ ≤ √((1 + memberSum f m fun x => sea_norm (mode_table f 0 x)) + 1e-11 * (memberSum f m fun x => 1) ^ 2) * ‖k‖
  have kicked := neg_le_of_abs_le <|
    abs_sq_sub_sq_le (norm_nonneg _) (norm_lowPart_le f m (norm_inverseKick.trans_le size))
      ((abs_norm_sub_norm_le ..).trans
        ((norm_sub_le_norm_sub_add_norm_sub ..).trans (add_le_add h.near_undoneOp near)))
  have square (A : Op) : ⟪k, (star A * lowPart f m * A) k⟫.re = ‖lowPart f m (A k)‖ ^ 2 := by
    rw [proj.norm_sq, proj.inner_left, ← inner_star_apply]; /-> ⊢ ⟪k, (star A * lowPart f m * A) k⟫.re = ⟪k, (star A) ((orderProj (mode_levels f) ↑m) (A k))⟫.re -/ rfl
  rw [_root_.sub_apply, inner_sub_right, Complex.sub_re, square]
  --> ⊢ … ≤ … + (⟪k, (memberOp f m (slotVec f 0)) k⟫.re - ‖(lowPart f m) (B k)‖ ^ 2)
  simp +decide only [mode_floor, rounding, memberSum, members, sum_filter, ite_true, ite_false,
    Nat.cast_pow, Nat.cast_ofNat] at kicked whole ⊢
  --> whole : … ≤ ‖k‖ * ‖k‖ + (… + 1e-11 * ((∑ a ∈ range (mode_count f), if mode_order f a = m then sea_norm (mode_table f 0 a) * 1 else 0) * ‖k‖) ^ 2)
  --> ⊢ (long)
  linear_combination kicked + whole

end IsFamily

end Jellium.Sharp.Modes

end

end Jellium.Upper.Sharp.Modes.Remainder

section Jellium.Upper.Sharp.Modes.Matrix

/-!
# The matrices of one order

These are the matrices of our operators among the low holes. A product of two matrices has the
projection on these holes in its middle.

`HasMatrix` links the operators of `Remainder.lean` to the real arrays of `Rests.py`, whose first
index is the column. The basic cases are `matrix_field` and `matrix_members`.
-/

open Real Finset Numerics Jellium.Math Jellium.Kick Jellium.Dipoles Jellium.Sharp.Sea
open Jellium.Sharp.HigherOrder
open scoped Shortcuts ComplexConjugate ComplexInnerProductSpace

noncomputable section

namespace Jellium.Sharp.Modes

/-- The label of row `i` in a matrix of order `m`. -/
def labelOf (m i : ℕ) : Label := ⟨m + mode_row_degree i, mode_row_term i⟩

/-- The orbital of row `i` in a matrix of order `m`. -/
def rowVec (m i : ℕ) : Orbital := labelVec m (labelOf m i)

/-- The low holes of order `m` have the real coefficients `c` in `v`. -/
def HasCoeffs (f m : ℕ) (v : Orbital) (c : ℕ → ℝ) : Prop :=
  ∀ k ∈ range (mode_width f m), ⟪rowVec m k, v⟫ = c k

/-- Between these holes, `A` has the columns `a i`. -/
def HasMatrix (f m : ℕ) (A : Op) (a : ℕ → ℕ → ℝ) : Prop :=
  ∀ i ∈ range (mode_width f m), HasCoeffs f m (A (rowVec m i)) (a i)

/-- The operator among the low holes that has these columns. -/
def matrixOp (f m : ℕ) (a : ℕ → ℕ → ℝ) : Op :=
  ∑ i ∈ range (mode_width f m), ∑ k ∈ range (mode_width f m),
    (a i k : ℂ) • ketBra (rowVec m k) (rowVec m i)

variable {f m i j t : ℕ} {v w : Orbital} {A B : Op} {c d : ℕ → ℝ} {a b : ℕ → ℕ → ℝ}

theorem star_matrixOp (symm : ∀ i k, a i k = a k i) : star (matrixOp f m a) = matrixOp f m a := by
  simpa [matrixOp, star_ketBra] using sum_comm.trans (by congr! 3; /-> a✝¹ : x✝¹ ∈ range (mode_width f m);  a✝ : x✝ ∈ range (mode_width f m)  ⊢ a x✝ x✝¹ = a x✝¹ x✝ -/ exact symm ..)

/-! ### The checker's lists -/

theorem block_eq (hi : i ∈ range (mode_width f m)) : mode_block f (mode_columns f m + i) = m :=
  count_rows (size := mode_width f) (by grind [exists_rowOf hi]) (mem_range.1 hi)

/-- `mode_member` lists each mode of order `m` once. -/
theorem sum_members (F : ℕ → ℝ) :
    ∑ j ∈ members f m, F j =
      ∑ p ∈ range (mode_before f m (mode_count f)), F (mode_member f m p) := by
  rw [mode_before, sum_rows, members, sum_filter]
  --> ⊢ (∑ a ∈ range (mode_count f), if mode_order f a = m then F a else 0) = ∑ c ∈ range (mode_count f), ∑ j ∈ range (if mode_order f c = m then 1 else 0), F (mode_member f m ((∑ i ∈ range c, if mode_order f i = m then 1 else 0) + j))
  refine sum_congr rfl fun j hj => ?_
  --> j : ℕ;  hj : j ∈ range (mode_count f)
  --> ⊢ (if mode_order f j = m then F j else 0) = ∑ j_1 ∈ range (if mode_order f j = m then 1 else 0), F (mode_member f m ((∑ i ∈ range j, if mode_order f i = m then 1 else 0) + j_1))
  rw [sum_congr rfl fun p hp => congrArg F (a₁ := mode_member ..) <|
    count_rows (size := fun k => if mode_order f k = m then 1 else 0) (mem_range.1 hj).le
      (mem_range.1 hp)]
  --> ⊢ (if mode_order f j = m then F j else 0) = ∑ p ∈ range (if mode_order f j = m then 1 else 0), F j
  simp

theorem member_mem (hi : i ∈ range (mode_before f m (mode_count f))) :
    mode_member f m i ∈ members f m := by
  have := sum_members (f := f) (m := m) fun j => if j ∈ members f m then 0 else 1
  --> this : (∑ j ∈ members f m, if j ∈ members f m then 0 else 1) = ∑ p ∈ range (mode_before f m (mode_count f)), if mode_member f m p ∈ members f m then 0 else 1
  rw [sum_eq_zero fun _ => (ite_eq_left ·), eq_comm,
    sum_eq_zero_iff_of_nonneg fun _ _ => by positivity] at this
  --> this : ∀ i ∈ range (mode_before f m (mode_count f)), (if mode_member f m i ∈ members f m then 0 else 1) = 0
  simpa using this i hi

/-! ### Linear combinations -/

namespace HasCoeffs

variable (h : HasCoeffs f m v c)
include h

theorem congr (eq : ∀ k < mode_width f m, c k = d k) : HasCoeffs f m v d :=
  fun k hk => eq k (mem_range.1 hk) ▸ h k hk

theorem add (h' : HasCoeffs f m w d) : HasCoeffs f m (v + w) fun k => c k + d k :=
  fun k hk => by rw [inner_add_right, h k hk, h' k hk, Complex.ofReal_add]

theorem smul (x : ℝ) : HasCoeffs f m ((x : ℂ) • v) (x * c ·) :=
  fun k hk => by rw [inner_smul_right, h k hk, Complex.ofReal_mul]

theorem flip (hi : i ∈ range (mode_width f m)) : ⟪v, rowVec m i⟫ = c i := by
  rw [← inner_conj_symm, h i hi, Complex.conj_ofReal]

end HasCoeffs

namespace HasMatrix

variable (h : HasMatrix f m A a)
include h

theorem add (h' : HasMatrix f m B b) : HasMatrix f m (A + B) fun i k => a i k + b i k :=
  fun i hi => (h i hi).add (h' i hi)

theorem smul (x : ℝ) : HasMatrix f m ((x : ℂ) • A) (x * a · ·) := fun i hi => (h i hi).smul x

theorem sub (h' : HasMatrix f m B b) : HasMatrix f m (A - B) fun i k => a i k - b i k := by
  simpa [sub_eq_add_neg] using h.add (h'.smul (-1))

theorem flip : HasMatrix f m (star A) fun i k => a k i :=
  fun _ hi k hk => (inner_star_apply ..).trans ((h k hk).flip hi)

/-- A symmetric matrix is given by its lower half, which is all that the checker calculates. -/
theorem half (symm : star A = A) : HasMatrix f m A fun i k => a (max i k) (min i k) := by
  intro i hi k hk
  --> i : ℕ;  hi : i ∈ range (mode_width f m);  k : ℕ;  hk : k ∈ range (mode_width f m)
  --> ⊢ ⟪rowVec m k, A (rowVec m i)⟫ = ↑((fun i k => a (max i k) (min i k)) i k)
  obtain le | le := le_total k i
  --> le : k ≤ i
  · simpa [le] using h i hi k hk
  --> le : i ≤ k
  · simpa [le, symm] using h.flip i hi k hk

end HasMatrix

namespace IsFamily

variable (h : IsFamily f)
include h

/-! ### Products -/

theorem labelOf_rowOf {x : Label} (hx : x ∈ labels (mode_levels f - m)) :
    labelOf m (rowOf x) = ⟨m + x.1, x.2⟩ := by
  have : sea_level (sea_size (x.1 + 2 * x.2) + x.2) = _ :=
    count_rows (size := (· / 2 + 1)) (by grind [h.levels]) (by omega)
  --> this : sea_level (sea_size (x.fst + 2 * x.snd) + x.snd) = x.fst + 2 * x.snd
  simp [labelOf, rowOf, mode_row_degree, mode_row_term, this]

theorem orb_eq {x : Label} (hx : x ∈ labels (mode_levels f - m)) :
    rowOf x ∈ range (mode_width f m) ∧ rowVec m (rowOf x) = lowVec m x :=
  ⟨mem_range.2 (rowOf_lt hx), by simp [rowVec, h.labelOf_rowOf hx, labelVec, lowVec]⟩

theorem mem_rows (hi : i ∈ range (mode_width f m)) : labelOf m i ∈ rows (mode_levels f) m := by
  obtain ⟨x, hx, rfl⟩ := exists_rowOf hi
  --> x : Label;  hx : x ∈ labels (mode_levels f - m);  hi : rowOf x ∈ range (mode_width f m)
  --> ⊢ labelOf m (rowOf x) ∈ rows (mode_levels f) m
  grind [h.labelOf_rowOf hx]

theorem lowPart_apply :
    lowPart f m v = ∑ p ∈ range (mode_width f m), ⟪rowVec m p, v⟫ • rowVec m p := by
  rw [mode_width, ← sum_rowOf, lowPart, orderProj, dyads_apply]
  --> ⊢ ∑ i ∈ labels (mode_levels f - (↑m).natAbs), ⟪lowVec (↑m) i, v⟫ • lowVec (↑m) i = ∑ x ∈ labels (mode_levels f - m), ⟪rowVec m (rowOf x), v⟫ • rowVec m (rowOf x)
  exact sum_congr rfl fun x hx => by rw [(h.orb_eq hx).2]

theorem matrix_one : HasMatrix f m 1 fun i k => if i = k then 1 else 0 := fun i hi k hk => by
  --> ⊢ ⟪rowVec m k, 1 (rowVec m i)⟫ = ↑((fun i k => if i = k then 1 else 0) i k)
  obtain ⟨⟨x, hx, rfl⟩, y, hy, rfl⟩ := And.intro (exists_rowOf hi) (exists_rowOf hk)
  --> x : Label;  hx : x ∈ labels (mode_levels f - m);  hi : rowOf x ∈ range (mode_width f m);  y : Label
  --> hy : y ∈ labels (mode_levels f - m);  hk : rowOf y ∈ range (mode_width f m)
  --> ⊢ ⟪rowVec m (rowOf y), 1 (rowVec m (rowOf x))⟫ = ↑((fun i k => if i = k then 1 else 0) (rowOf x) (rowOf y))
  by_cases same : rowOf x = rowOf y
  --> same : rowOf x = rowOf y
  · simp [same, (h.orb_eq hy).2, (orthonormal_lowVec m).1]
  --> same : ¬rowOf x = rowOf y
  · simpa [same, (h.orb_eq hx).2, (h.orb_eq hy).2] using (orthonormal_lowVec m).2 (by grind)

theorem inner_low (hv : HasCoeffs f m v c) (hw : HasCoeffs f m w d) :
    ⟪v, lowPart f m w⟫ = (∑ p ∈ range (mode_width f m), c p * d p : ℝ) := by
  rw [h.lowPart_apply, inner_sum, Complex.ofReal_sum]
  --> ⊢ ∑ i ∈ range (mode_width f m), ⟪v, ⟪rowVec m i, w⟫ • rowVec m i⟫ = ∑ i ∈ range (mode_width f m), ↑(c i * d i)
  exact sum_congr rfl fun p hp => by
    --> p : ℕ;  hp : p ∈ range (mode_width f m)  ⊢ ⟪v, ⟪rowVec m p, w⟫ • rowVec m p⟫ = ↑(c p * d p)
    rw [inner_smul_right, hv.flip hp, hw p hp, mul_comm, Complex.ofReal_mul]

theorem coeffs_apply (hA : HasMatrix f m A a) (hv : HasCoeffs f m v c) :
    HasCoeffs f m (star A (lowPart f m v)) fun k => ∑ p ∈ range (mode_width f m), a k p * c p :=
  fun k hk => (inner_star_apply ..).trans (h.inner_low (hA k hk) hv)

theorem matrix_mul (hA : HasMatrix f m A a) (hB : HasMatrix f m B b) :
    HasMatrix f m (star A * lowPart f m * B)
      fun i k => ∑ p ∈ range (mode_width f m), a k p * b i p :=
  fun i hi => by simpa only [mul_apply_eq_comp] using h.coeffs_apply hA (hB i hi)

theorem lowPart_orb (hi : i ∈ range (mode_width f m)) : lowPart f m (rowVec m i) = rowVec m i := by
  obtain ⟨x, hx, rfl⟩ := exists_rowOf hi
  --> x : Label;  hx : x ∈ labels (mode_levels f - m);  hi : rowOf x ∈ range (mode_width f m)
  --> ⊢ (lowPart f m) (rowVec m (rowOf x)) = rowVec m (rowOf x)
  rw [(h.orb_eq hx).2]
  --> ⊢ (lowPart f m) (lowVec (↑m) x) = lowVec (↑m) x
  exact dyads_basis (orthonormal_lowVec m) hx

theorem coeffs_low (hv : HasCoeffs f m v c) : HasCoeffs f m (lowPart f m v) c :=
  fun k hk => (inner_lowPart (h.lowPart_orb hk)).trans (hv k hk)

theorem lowPart_matrixOp : lowPart f m (matrixOp f m a v) = matrixOp f m a v := by
  simp +contextual only [matrixOp, _root_.sum_apply, _root_.smul_apply, ketBra_apply, map_sum,
    map_smul, h.lowPart_orb]

theorem hasMatrix (a : ℕ → ℕ → ℝ) : HasMatrix f m (matrixOp f m a) a := fun i hi k hk => by
  --> ⊢ ⟪rowVec m k, (matrixOp f m a) (rowVec m i)⟫ = ↑(a i k)
  have one (i k hi hk) : ⟪rowVec m k, rowVec m i⟫ = _ := h.matrix_one (m := m) i hi k hk
  --> one : ∀ (i k : ℕ), i ∈ range (mode_width f m) → k ∈ range (mode_width f m) → ⟪rowVec m k, rowVec m i⟫ = ↑((fun i k => if i = k then 1 else 0) i k)
  simp +contextual only [matrixOp, _root_.sum_apply, _root_.smul_apply, ketBra_apply, inner_sum,
    inner_smul_right, one, hi, hk]
  --> ⊢ ∑ x ∈ range (mode_width f m), ∑ x_1 ∈ range (mode_width f m), ↑(a x x_1) * (↑(if i = x then 1 else 0) * ↑(if x_1 = k then 1 else 0)) = ↑(a i k)
  simp [apply_ite Complex.ofReal, mem_range.1 hi, mem_range.1 hk]

/-- A matrix with small entries has a small norm. -/
theorem norm_low_le {δ : ℝ} (hA : HasMatrix f m A a) (low : lowPart f m v = v)
    (small : ∀ i ∈ range (mode_width f m), ∀ k ∈ range (mode_width f m), |a i k| ≤ δ) :
    ‖lowPart f m (A v)‖ ≤ mode_width f m * δ * ‖v‖ := by
  have norm (w) : ‖lowPart f m w‖ = rss (range (mode_width f m)) (⟪rowVec m ·, w⟫) := by
    rw [lowPart, orderProj, norm_dyads_apply (orthonormal_lowVec _), rss, rss, mode_width,
      ← sum_rowOf]
    --> ⊢ √(∑ i ∈ labels (mode_levels f - (↑m).natAbs), ‖⟪lowVec (↑m) i, w⟫‖ ^ 2) = √(∑ x ∈ labels (mode_levels f - m), ‖⟪rowVec m (rowOf x), w⟫‖ ^ 2)
    congr! 5 with x hx
    --> x : Label;  hx : x ∈ labels (mode_levels f - m)  ⊢ lowVec (↑m) x = rowVec m (rowOf x)
    exact (h.orb_eq hx).2.symm
  rw [← low, norm v, h.lowPart_apply (v := v)]
  --> ⊢ ‖(lowPart f m) (A (∑ p ∈ range (mode_width f m), ⟪rowVec m p, v⟫ • rowVec m p))‖ ≤ ↑(mode_width f m) * δ * rss (range (mode_width f m)) fun x => ⟪rowVec m x, v⟫
  simp only [map_sum, map_smul]
  --> ⊢ ‖∑ x ∈ range (mode_width f m), ⟪rowVec m x, v⟫ • (lowPart f m) (A (rowVec m x))‖ ≤ …
  refine (ColumnsLe.of_rss_le (sqrt_le_iff.2 ⟨?_, ?_⟩)).2 _
  --> ⊢ 0 ≤ ↑(mode_width f m) * δ
  · simpa using sum_nonneg fun i hi => (abs_nonneg _).trans (small i hi i hi)
  --> ⊢ ∑ i ∈ range (mode_width f m), ‖(lowPart f m) (A (rowVec m i))‖ ^ 2 ≤ (↑(mode_width f m) * δ) ^ 2
  simp only [norm, rss_sq]
  --> ⊢ ∑ x ∈ range (mode_width f m), ∑ i ∈ range (mode_width f m), ‖⟪rowVec m i, A (rowVec m x)⟫‖ ^ 2 ≤ (↑(mode_width f m) * δ) ^ 2
  refine (sum_le_card_nsmul _ _ _ fun i hi => sum_le_card_nsmul _ _ (δ ^ 2) fun k hk => ?_).trans_eq
    (by simp; /-> ⊢ ↑(mode_width f m) * (↑(mode_width f m) * δ ^ 2) = (↑(mode_width f m) * δ) ^ 2 -/ ring)
  --> i : ℕ;  hi : i ∈ range (mode_width f m);  k : ℕ;  hk : k ∈ range (mode_width f m)
  --> ⊢ ‖⟪rowVec m k, A (rowVec m i)⟫‖ ^ 2 ≤ δ ^ 2
  grw [hA i hi k hk, Complex.norm_real, norm_eq_abs, small i hi k hk]

/-! ### Fields and modes -/

/-- **The matrix of a field**, from its radial integrals and Gaunt's coefficients. -/
theorem matrix_field {H : ℕ} (field : sea_is_field t = 1)
    (waves : ∀ l < 2 * mode_levels f, l < 2 * H ∨ sea_terms t 0 l = 0) :
    HasMatrix f m (localOp (tableVec t)) fun i k =>
      (-1) ^ (labelOf m k).1 * elements t H m (labelOf m k) (labelOf m i) := by
  intro i hi k hk
  --> i : ℕ;  hi : i ∈ range (mode_width f m);  k : ℕ;  hk : k ∈ range (mode_width f m)
  --> ⊢ ⟪rowVec m k, (localOp (tableVec t)) (rowVec m i)⟫ = ↑((fun i k => …) i k)
  have := h.sea.lens.hasEntries (H := H) h.levels field (by grind) m _ (h.mem_rows hk) _
    (h.mem_rows hi)
  --> this : ⟪labelVec (↑m) (labelOf (↑m).natAbs k), (invertedBlock (tableVec t)) (labelVec (↑m) (labelOf (↑m).natAbs i))⟫ = ↑(elements t H (↑m).natAbs (labelOf (↑m).natAbs k) (labelOf (↑m).natAbs i))
  rw [invertedBlock_apply, mul_apply_eq_comp, ← inner_inversion,
    inversion_labelVec (m := m) (h.mem_rows hk), inner_smul_left, mul_apply_eq_comp, inner_proj,
    labelVec, proj_basis (by simp [labelOf]), Int.natAbs_natCast] at this
  --> this : (starRingEnd ℂ) ((-1) ^ (labelOf m k).fst) * ⟪basis 0 (labelOf m k).fst (labelOf m k).snd ↑m, (localOp (tableVec t)) (labelVec (↑m) (labelOf m i))⟫ = ↑(elements t H m (labelOf m k) (labelOf m i))
  simp [← this, ← mul_assoc, ← mul_pow, rowVec, labelVec]

theorem coeffs_hole (hj : j ∈ members f m) :
    HasCoeffs f m (slotVec f roleHole j) (mode_coeff f j) := by
  obtain ⟨mode, rfl⟩ := (mem_members.1 hj).imp_left (h.modes j)
  --> mode : IsMode f j;  hj : j ∈ members f (mode_order f j)
  --> ⊢ HasCoeffs f (mode_order f j) (slotVec f 0 j) (mode_coeff f j)
  exact fun k _ => inner_lowVec_tableVec (x := ⟨mode_row_degree k, _⟩) (mode.kind 0 two_pos)

/-- The checker skips the rows that a hole's table doesn't have. -/
theorem sum_mul_coeff (c : ℕ → ℝ) (order : mode_order f j = m) :
    letI L := mode_levels f - m
    ∑ i ∈ range (mode_width f m), c i * mode_coeff f j i =
      ∑ x ∈ range L,
        ∑ n ∈ range (min ((L + 1 - x) / 2) (sea_terms (mode_table f roleHole j) 0 (m + x))),
        c (mode_place x n) * mode_coeff f j (mode_place x n) := by
  rw [mode_width, ← sum_rowOf, labels, sum_sigma]
  --> ⊢ ∑ a ∈ range (mode_levels f - m), ∑ s ∈ range ((mode_levels f - m + 1 - a) / 2), c (rowOf ⟨a, s⟩) * mode_coeff f j (rowOf ⟨a, s⟩) = …
  refine sum_congr rfl fun x _ => (sum_subset (by simp) fun n _ _ => mul_eq_zero_of_right _ ?_).symm
  --> x : ℕ;  x✝² : x ∈ range (mode_levels f - m);  n : ℕ
  --> x✝¹ : n ∈ range ((mode_levels f - m + 1 - x) / 2)
  --> x✝ : n ∉ range (min ((mode_levels f - m + 1 - x) / 2) (sea_terms (mode_table f 0 j) 0 (m + x)))
  --> ⊢ mode_coeff f j (rowOf ⟨x, n⟩) = 0
  have := h.labelOf_rowOf (m := m) (x := ⟨x, n⟩) (by grind)
  --> this : labelOf m (rowOf ⟨x, n⟩) = ⟨m + ⟨x, n⟩.fst, ⟨x, n⟩.snd⟩
  exact ite_eq_right (by grind [labelOf, rowOf, mode_place])

/-- The matrix of a sum of dyads over the modes of one order. -/
theorem matrix_members {V : ℕ → Orbital} (hV : ∀ j ∈ members f m, HasCoeffs f m (V j) (a j)) :
    HasMatrix f m (memberOp f m V) fun i k => ∑ p ∈ range (mode_before f m (mode_count f)),
      a (mode_member f m p) k * mode_coeff f (mode_member f m p) i := fun i hi k hk => by
  --> ⊢ ⟪rowVec m k, (memberOp f m V) (rowVec m i)⟫ = ↑((fun i k => ∑ p ∈ range (mode_before f m (mode_count f)), a (mode_member f m p) k * mode_coeff f (mode_member f m p) i) i k)
  beta_reduce
  --> ⊢ … = ↑(∑ p ∈ …, …)
  rw [← sum_members fun j => a j k * mode_coeff f j i, memberOp, dyads_apply, inner_sum,
    Complex.ofReal_sum]
  --> ⊢ ∑ i_1 ∈ members f m, ⟪rowVec m k, ⟪slotVec f 0 i_1, rowVec m i⟫ • V i_1⟫ = ∑ i_1 ∈ members f m, ↑(a i_1 k * mode_coeff f i_1 i)
  exact sum_congr rfl fun j hj => by
    --> j : ℕ;  hj : j ∈ members f m
    --> ⊢ ⟪rowVec m k, ⟪slotVec f 0 j, rowVec m i⟫ • V j⟫ = ↑(a j k * mode_coeff f j i)
    rw [inner_smul_right, (h.coeffs_hole hj).flip hi, hV j hj k hk, mul_comm, Complex.ofReal_mul]

/-- The quadratic form of a matrix, for the part of a vector below any lower level. -/
theorem form_eq {m : ℤ} {L : ℕ} (hA : HasMatrix f m.natAbs A a) (le : L ≤ mode_levels f) :
    ⟪rightPart L m v, A (rightPart L m v)⟫.re =
      quadForm (labels (L - m.natAbs)) (fun x y => a (rowOf y) (rowOf x)) (⟪lowVec m ·, v⟫) := by
  simp only [rightPart, dyads_apply, map_sum, map_smul]
  --> ⊢ ⟪∑ i ∈ labels (L - m.natAbs), ⟪lowVec m i, v⟫ • lowVec (↑m.natAbs) i, ∑ x ∈ labels (L - m.natAbs), ⟪lowVec m x, v⟫ • A (lowVec (↑m.natAbs) x)⟫.re = …
  refine inner_combination (fun x hx y hy => ?_) _
  --> x : Label;  hx : x ∈ labels (L - m.natAbs);  y : Label;  hy : y ∈ labels (L - m.natAbs)
  --> ⊢ ⟪lowVec (↑m.natAbs) x, A (lowVec (↑m.natAbs) y)⟫ = ↑(a (rowOf y) (rowOf x))
  obtain ⟨hx, ex⟩ := h.orb_eq (m := m.natAbs) (labels_mono (by omega) hx)
  --> hx : rowOf x ∈ range (mode_width f m.natAbs);  ex : rowVec m.natAbs (rowOf x) = lowVec (↑m.natAbs) x
  obtain ⟨hy, ey⟩ := h.orb_eq (m := m.natAbs) (labels_mono (by omega) hy)
  --> hy : rowOf y ∈ range (mode_width f m.natAbs);  ey : rowVec m.natAbs (rowOf y) = lowVec (↑m.natAbs) y
  rw [← ex, ← ey, hA _ hy _ hx]

end IsFamily

end Jellium.Sharp.Modes

end

end Jellium.Upper.Sharp.Modes.Matrix

section Jellium.Upper.Sharp.Modes.Rounded

/-!
# The matrices as words

The checker forms the matrices of the rest in fixed point. We follow the error of each entry until
we reach `B`. Its words then serve as an exact matrix, and so do those of the result.

Here `B = (1 + K*) (1 + R R*)`, as in `Rests.py`. The main statement is `IsFamily.le_form`.
-/

open Real Finset Numerics Jellium.Math Jellium.Kick Jellium.Dipoles Jellium.Sharp.Sea
open scoped Shortcuts ComplexInnerProductSpace

noncomputable section

namespace Jellium.Sharp.Modes

/-- The symmetric matrices `N m` bound what the modes of each order leave of a low hole. -/
structure IsRest (f : ℕ) (N : ℕ → ℕ → ℕ → ℝ) : Prop extends IsFamily f where
  symm : ∀ m i k, N m i k = N m k i
  le : ∀ m < mode_levels f, ∀ k,
    lowPart f m k = k → ‖familyOp f k - guess f m k‖ ^ 2 ≤ ⟪k, matrixOp f m (N m) k⟫.re

variable {f m n t L H : ℕ} {x y : ℕ → ℕ} {a b e : ℕ → ℝ}

/-- **An entry of the kick's matrix**, from words for its radial integrals and Gaunt's
coefficients. -/
theorem isSigned_element {p q : Label} (hp : p ∈ rows L m) (hq : q ∈ rows L m)
    (rays : ∀ n < L, ∀ o < L, ∀ h < H, |radialIntegral t n o h / 2| ≤ 1) (i k : ℕ)
    (gaunts : ∀ x < L - m, ∀ y < L - m, ∀ h < H,
      |sea_gaunt (sea_triple m (m + x) (m + y)) h / 4| ≤ 1) :
    letI n := p.1 + 2 * p.2; letI o := q.1 + 2 * q.2; letI first := sea_apart p.1 q.1 / 2
    letI s := range (min H ((p.1 + q.1) / 2 + 1) - first)
    letI word (h) :=
      sea_multiple 8 (sea_wide 5 (radialIntegral t (max n o) (min n o) (first + h) / 2))
    IsSigned (sea_plus (if i = k then 2 ^ 58 else 0)
        (sea_dot (∑ h ∈ s, sea_term (word h) (mode_gaunt_word (sea_triple m p.1 q.1) (first + h)))
          (∑ h ∈ s, word h) + p.1 % 2))
      ((if i = k then 1 else 0) + (-1) ^ p.1 * elements t H m p q) (4200 * H + 520) := by
  rw [neg_one_pow_eq_pow_mod_two, elements, sum_Ico_eq_sum_range]
  --> ⊢ IsSigned … ((if i = k then 1 else 0) + (-1) ^ (p.fst % 2) * ∑ k ∈ range (min H ((p.fst + q.fst) / 2 + 1) - sea_apart p.fst q.fst / 2), radialIntegral t (max (p.fst + 2 * p.snd) (q.fst + 2 * q.snd)) (min (p.fst + 2 * p.snd) (q.fst + 2 * q.snd)) (sea_apart p.fst q.fst / 2 + k) * sea_gaunt (sea_triple m p.fst q.fst) (sea_apart p.fst q.fst / 2 + k)) (4200 * ↑H + 520)
  rw [mem_rows] at hp hq
  --> hp : p.fst + 2 * p.snd < L ∧ m ≤ p.fst;  hq : q.fst + 2 * q.snd < L ∧ m ≤ q.fst
  refine (IsClose.plus (e := 512) (by split_ifs <;> norm_num [IsClose, sea_integer])
    ((IsDot.sum (e := fun _ => 4200) fun h hh => ?_).isSigned.flip (p.1.mod_lt two_pos))).mono rfl
    (by grw [sum_const, card_range, Nat.sub_le, min_le_left, nsmul_eq_mul]; /-> ⊢ 512 + (↑H * 4200 + 2 + 1) + 2 ≤ 4200 * ↑H + 520 -/ linarith)
  --> h : ℕ;  hh : h ∈ range (min H ((p.fst + q.fst) / 2 + 1) - sea_apart p.fst q.fst / 2)
  --> ⊢ IsDot (sea_term … …) (sea_multiple 8 …) (radialIntegral t … … (sea_apart p.fst q.fst / 2 + h) * sea_gaunt (sea_triple m p.fst q.fst) (sea_apart p.fst q.fst / 2 + h)) 4200
  have lt := (lt_min_iff.1 (Nat.add_lt_of_lt_sub' (mem_range.1 hh))).1
  --> lt : sea_apart p.fst q.fst / 2 + h < H
  have small := gaunts (p.1 - m) (by omega) (q.1 - m) (by omega) _ lt
  --> small : |sea_gaunt (sea_triple m (m + (p.fst - m)) (m + (q.fst - m))) (sea_apart p.fst q.fst / 2 + h) / 4| ≤ 1
  rw [Nat.add_sub_cancel' (by omega), Nat.add_sub_cancel' (by omega)] at small
  --> small : |sea_gaunt (sea_triple m p.fst q.fst) (sea_apart p.fst q.fst / 2 + h) / 4| ≤ 1
  exact IsClose.mono
    (((isWide_wide (rays _ (by omega) _ (by omega) _ lt) (.inr rfl)).multiple 8).term
      (isWide_wide small (.inl rfl)) small) (by ring) (by norm_num)

theorem isWide_exact {c : ℝ} (h : |c| ≤ 2 ∧ n = (2 ^ 54 : ℕ) * (c + 2)) : IsWide n (c / 2) 0 := by
  rw [IsWide, ← Nat.cast_le (α := ℝ)]; push_cast at h ⊢; /-> h : |c| ≤ 2 ∧ ↑n = 18014398509481984 * (c + 2)  ⊢ ↑n ≤ 72057594037927936 ∧ |c / 2| ≤ 1 ∧ |↑n - 2 ^ 55 * (c / 2 + 1)| ≤ 0 -/ grind

/-- A dot product with numbers whose halves are exact words. -/
theorem isSigned_exact (h : ∀ k ∈ range n, IsSigned (x k) (a k) (e k))
    (exact : ∀ k ∈ range n, IsWide (y k) (b k / 2) 0) :
    IsSigned (sea_dot (2 * ∑ k ∈ range n, sea_term (x k) (y k)) (2 * ∑ k ∈ range n, x k))
      (∑ k ∈ range n, a k * b k) (∑ k ∈ range n, (e k * |b k| + 8) + 2) := by
  simp only [mul_sum]
  --> ⊢ IsSigned (sea_dot (∑ i ∈ range n, 2 * sea_term (x i) (y i)) (∑ i ∈ range n, 2 * x i)) (∑ k ∈ range n, a k * b k) …
  exact (IsDot.sum fun k hk => IsClose.mono (((h k hk).term (exact k hk) le_rfl).mul 2) (by ring)
    (by simp [abs_div]; linarith)).isSigned

/-- The dot product of two tiles of words, which we take at face value. It is at most the product
of their masses, so the checker can often skip it. -/
theorem isDot_tiles (small : ∀ k < n, y k ≤ 2 ^ 59) :
    letI mass := ∑ k ∈ range n, x k
    IsDot (if mass ≤ 0x8000000000000000 / ((∑ k ∈ range n, y k) / 8 + 1) then mass else
        2 * ∑ k ∈ range n, sea_term (x k) (sea_halved (y k)))
      (2 * mass) (∑ k ∈ range n, sea_integer (y k) / 2 ^ 58 * (sea_integer (x k) / 2 ^ 58))
      (∑ k ∈ range n, (x k / 2 ^ 47 + 8 : ℝ) + 256) := by
  split_ifs with tiny
  --> tiny : ∑ k ∈ range n, x k ≤ 9223372036854775808 / ((∑ k ∈ range n, y k) / 8 + 1)
  --> ⊢ IsDot (∑ k ∈ range n, x k) (2 * ∑ k ∈ range n, x k) … …
  · have le : ∑ k ∈ range n, y k * x k ≤ 2 ^ 66 := by
      rw [Nat.le_div_iff_mul_le (Nat.succ_pos _)] at tiny
      --> tiny : (∑ k ∈ range n, x k) * ((∑ k ∈ range n, y k) / 8).succ ≤ 9223372036854775808
      grw [sum_le_sum fun k hk => Nat.mul_le_mul_right _ (single_le_sum (f := y) (by simp) hk),
        ← mul_sum, (Nat.lt_mul_div_succ (∑ k ∈ range n, y k) (b := 8) (by simp)).le]
      --> ⊢ 8 * ((∑ k ∈ range n, y k) / 8 + 1) * ∑ i ∈ range n, x i ≤ 2 ^ 66
      linarith
    have size := abs_sum_le_sum_abs (fun k => sea_integer (y k) * sea_integer (x k)) (range n)
    --> size : |∑ i ∈ range n, sea_integer (y i) * sea_integer (x i)| ≤ ∑ i ∈ range n, |sea_integer (y i) * sea_integer (x i)|
    refine IsClose.mono (e := 256) ?_ rfl (le_add_of_nonneg_left (by positivity))
    --> ⊢ IsClose (2 * ↑(∑ k ∈ range n, x k) - ↑(2 * ∑ k ∈ range n, x k)) … 256
    rify at le
    --> le : ∑ x_1 ∈ range n, ↑(y x_1) * ↑(x x_1) ≤ 2 ^ 66
    simp only [abs_mul, abs_integer, div_mul_div_comm, ← sum_div, Nat.cast_mul] at size ⊢
    --> size : |∑ i ∈ range n, sea_integer (y i) * sea_integer (x i)| ≤ ∑ x_1 ∈ range n, ↑(y x_1) * ↑(x x_1)
    --> ⊢ IsClose (2 * ↑(∑ k ∈ range n, x k) - ↑2 * ↑(∑ k ∈ range n, x k)) ((∑ i ∈ range n, sea_integer (y i) * sea_integer (x i)) / (2 ^ 58 * 2 ^ 58)) 256
    clear tiny small; grind [IsClose]
  --> tiny : ¬∑ k ∈ range n, x k ≤ 9223372036854775808 / ((∑ k ∈ range n, y k) / 8 + 1)
  --> ⊢ IsDot (2 * …) (2 * ∑ k ∈ range n, x k) … …
  simp only [mul_sum]
  --> ⊢ IsDot (∑ i ∈ range n, 2 * sea_term (x i) (sea_halved (y i))) (∑ i ∈ range n, 2 * x i) … …
  refine IsClose.mono (IsDot.sum fun k hk => ?_) rfl (le_add_of_nonneg_right (by simp))
  --> k : ℕ;  hk : k ∈ range n
  --> ⊢ IsDot (2 * sea_term (x k) (sea_halved (y k))) (2 * x k) (sea_integer (y k) / 2 ^ 58 * (sea_integer (x k) / 2 ^ 58)) (↑(x k) / 2 ^ 47 + 8)
  obtain ⟨wide, _⟩ :=
    And.intro (isWide_halved (small k (mem_range.1 hk))) ((x k).cast_nonneg (α := ℝ))
  --> wide : IsWide (sea_halved (y k)) (sea_integer (y k) / 2 ^ 58 / 2) 1;  right✝ : 0 ≤ ↑(x k)
  have self : IsSigned (x k) (sea_integer (x k) / 2 ^ 58) (x k / 2 ^ 49) := by
    grind [IsClose, @abs_integer (x k)]
  exact IsClose.mono ((self.term wide wide.2.1).mul 2) (by ring) (by push_cast; /-> ⊢ 2 * (↑(x k) / 2 ^ 49 * (1 + 1 / 60) + 4) ≤ ↑(x k) / 2 ^ 47 + 8 -/ linarith)

/-- That of two columns, tile by tile. -/
theorem isSigned_columns (small : ∀ k < sea_size L, y k ≤ 2 ^ 59) :
    letI tile (x : ℕ → ℕ) (l) := ∑ n ∈ range ((L + 1 - l) / 2), x (mode_place l n)
    letI mass := ∑ l ∈ range L, tile x l
    IsSigned (sea_dot (∑ l ∈ range L,
        if tile x l ≤ 0x8000000000000000 / (tile y l / 8 + 1) then
          tile x l else 2 * tile (fun k => sea_term (x k) (sea_halved (y k))) l) (2 * mass))
      (∑ k ∈ range (sea_size L), sea_integer (y k) / 2 ^ 58 * (sea_integer (x k) / 2 ^ 58))
      (mass / (2 ^ 47 : ℕ) + 8 * sea_size L + 256 * L + 2) := by
  have tiles (F : ℕ → ℝ) : ∑ l ∈ range L, ∑ n ∈ range ((L + 1 - l) / 2), F (mode_place l n) = _ :=
    (sum_sigma' ..).trans (sum_rowOf F)
  --> tiles : ∀ (F : ℕ → ℝ), ∑ l ∈ range L, ∑ n ∈ range ((L + 1 - l) / 2), F (mode_place l n) = ∑ i ∈ range (sea_size L), F i
  rw [mul_sum, ← tiles]
  --> ⊢ IsSigned (sea_dot … (∑ i ∈ range L, 2 * … x i)) (∑ l ∈ range L, ∑ n ∈ range ((L + 1 - l) / 2), sea_integer (y (mode_place l n)) / 2 ^ 58 * (sea_integer (x (mode_place l n)) / 2 ^ 58)) …
  refine (IsDot.sum fun l _ =>
    isDot_tiles fun n hn => small _ (rowOf_lt (x := ⟨l, n⟩) (by grind))).isSigned.mono rfl ?_
  --> ⊢ ∑ k ∈ range L, (∑ k_1 ∈ range ((L + 1 - k) / 2), (↑(x (mode_place k k_1)) / 2 ^ 47 + 8) + 256) + 2 ≤ … + 2
  simp only [sum_add_distrib, tiles fun _ => 8]
  --> ⊢ ∑ x_1 ∈ range L, ∑ x_2 ∈ range ((L + 1 - x_1) / 2), ↑(x (mode_place x_1 x_2)) / 2 ^ 47 + ∑ x ∈ range (sea_size L), 8 + ∑ x ∈ range L, 256 + 2 ≤ ↑(∑ x_1 ∈ range L, ∑ n ∈ range ((L + 1 - x_1) / 2), x (mode_place x_1 n)) / ↑(2 ^ 47) + 8 * ↑(sea_size L) + 256 * ↑L + 2
  norm_num [sum_div, mul_comm]

/-- **The matrix of the rest**, from words for `B` and for the lower half of `R R* - B* B`. -/
theorem IsFamily.le_form (h : IsFamily f) {u v : ℕ → ℕ → ℝ} {B C : ℕ → ℕ → ℕ} {z : Orbital}
    (hu : HasMatrix f m (undoneOp f m) u) (hv : HasMatrix f m (memberOp f m (slotVec f roleHole)) v)
    (words : ∀ i ∈ range (mode_width f m), ∀ k ∈ range (mode_width f m),
      IsSigned (B i k) (u i k) (mode_haze f) ∧
      (k ≤ i → IsSigned (C i k)
        (v i k - ∑ p ∈ range (mode_width f m),
          sea_integer (B k p) / 2 ^ 58 * (sea_integer (B i p) / 2 ^ 58))
        (mode_haze f))) (low : lowPart f m z = z) :
    ‖familyOp f z - guess f m z‖ ^ 2 ≤
      ⟪z, matrixOp f m (fun i k =>
        letI c := sea_integer (C (max i k) (min i k))
        mode_stretch f ^ 2 / (2 ^ 58 : ℕ) *
          if i = k then (2 ^ 58 : ℕ) * (1 + mode_floor f m) + c else c) z⟫.re := by
  have near {p a e} (h : IsClose p a e) : |a - p / 2 ^ 58| ≤ e / 2 ^ 58 := by
    clear * - h; grind [IsClose]
  have hB := h.hasMatrix (m := m) fun i k => sea_integer (B i k) / 2 ^ 58
  --> hB : HasMatrix f m (matrixOp f m fun i k => sea_integer (B i k) / 2 ^ 58) fun i k => sea_integer (B i k) / 2 ^ 58
  have first := h.norm_low_le (hu.sub hB) low fun i hi k hk => near (words i hi k hk).1
  --> first : ‖(lowPart f m) ((undoneOp f m - matrixOp f m fun i k => sea_integer (B i k) / 2 ^ 58) z)‖ ≤ ↑(mode_width f m) * (mode_haze f / 2 ^ 58) * ‖z‖
  grw [h.norm_error_sq low (by rwa [← map_sub])]
  -- The exact form with these words `B` is as close to that of the result.
  --> ⊢ mode_stretch f ^ 2 * ((1 + mode_floor f m - rounding f m) * ‖z‖ ^ 2 + ⟪z, (memberOp f m (slotVec f 0) - star (matrixOp f m fun i k => sea_integer (B i k) / 2 ^ 58) * lowPart f m * matrixOp f m fun i k => sea_integer (B i k) / 2 ^ 58) z⟫.re) ≤ …
  have exact := (hv.sub (h.matrix_mul hB hB)).half
    (by simp [mul_assoc, (isStarProjection_orderProj _ _).2.star_eq, memberOp, star_dyads])
  --> exact : HasMatrix f m (memberOp f m (slotVec f 0) - star (matrixOp f m fun i k => sea_integer (B i k) / 2 ^ 58) * lowPart f m * matrixOp f m fun i k => sea_integer (B i k) / 2 ^ 58) fun i k => v (max i k) (min i k) - ∑ p ∈ range (mode_width f m), sea_integer (B (min i k) p) / 2 ^ 58 * (sea_integer (B (max i k) p) / 2 ^ 58)
  generalize memberOp f m _ - _ = A at exact
  --> A : Op;  exact : HasMatrix f m A …  ⊢ mode_stretch f ^ 2 * (… + ⟪z, A z⟫.re) ≤ …
  generalize eq : matrixOp f m _ = N
  --> N : Op
  --> eq : (matrixOp f m fun i k => mode_stretch f ^ 2 / ↑(2 ^ 58) * if i = k then ↑(2 ^ 58) * (1 + mode_floor f m) + sea_integer (C (max i k) (min i k)) else sea_integer (C (max i k) (min i k))) = N
  --> ⊢ mode_stretch f ^ 2 * ((1 + mode_floor f m - rounding f m) * ‖z‖ ^ 2 + ⟪z, A z⟫.re) ≤ ⟪z, N z⟫.re
  have second := h.norm_low_le (δ := mode_stretch f ^ 2 * (mode_haze f / 2 ^ 58))
    ((((h.matrix_one.smul (1 + mode_floor f m)).add exact).smul (mode_stretch f ^ 2)).sub
      (eq ▸ h.hasMatrix _)) low fun i hi k hk =>
        (abs_mul_le (abs_sq _).le
          (near ((words (max i k) (by simp_all) (min i k) (by simp_all)).2 min_le_max))).trans_eq'
          (congrArg _ (by split_ifs <;> ring))
  --> second : ‖(lowPart f m) ((↑(mode_stretch f ^ 2) • (↑(1 + mode_floor f m) • 1 + A) - N) z)‖ ≤ ↑(mode_width f m) * (mode_stretch f ^ 2 * (mode_haze f / 2 ^ 58)) * ‖z‖
  have := (re_inner_le_norm (𝕜 := ℂ) z _).trans (mul_le_mul_of_nonneg_left second (norm_nonneg z))
  --> this : RCLike.re ⟪z, (lowPart f m) ((↑(mode_stretch f ^ 2) • (↑(1 + mode_floor f m) • 1 + A) - N) z)⟫ ≤ ‖z‖ * (↑(mode_width f m) * (mode_stretch f ^ 2 * (mode_haze f / 2 ^ 58)) * ‖z‖)
  rw [inner_lowPart low] at this
  --> this : RCLike.re ⟪z, … z⟫ ≤ …
  simp [← Complex.ofReal_pow, rounding, -Complex.coe_smul] at this ⊢
  --> this : mode_stretch f ^ 2 * ((1 + mode_floor f m) * ‖z‖ ^ 2) + mode_stretch f ^ 2 * ⟪z, A z⟫.re ≤ … + ⟪z, N z⟫.re
  --> ⊢ mode_stretch f ^ 2 * ((1 + mode_floor f m - ↑(mode_width f m) * (mode_haze f / 2 ^ 58)) * ‖z‖ ^ 2 + ⟪z, A z⟫.re) ≤ ⟪z, N z⟫.re
  linarith

end Jellium.Sharp.Modes

end

end Jellium.Upper.Sharp.Modes.Rounded

section Jellium.Upper.Sharp.Modes.Norm

/-!
# The strengths of the modes

The particle of any hole has a share in each mode, and a part beyond all modes. The holes of the
modes tell us these shares, and the quadratic forms bound that part. We divide each by a *strength*,
and prove Bessel's inequality for the results, order by order. With equal strengths, this bounds the
norm of what the first bands leave.

*Claim* 0 is the inequality with the certificate's strengths, and claim `b + 1` is the norm without
the first `b` bands. The main statements are `AreExact.bessel` and `AreExact.norm_le`.
-/

open Real Finset Numerics Jellium.Math Jellium.Kick Jellium.Dipoles Jellium.Sharp.Sea
open scoped Shortcuts ComplexConjugate ComplexInnerProductSpace

noncomputable section

namespace Jellium.Sharp.Modes

/-- The sum of the quadratic forms, for the part of `v` below the level `L`. -/
def restForm (f L : ℕ) (N : ℕ → ℕ → ℕ → ℝ) (v : Orbital) : ℝ :=
  ∑ m ∈ Ioo (-L : ℤ) L, ⟪rightPart L m v, matrixOp f m.natAbs (N m.natAbs) (rightPart L m v)⟫.re

/-- The assertion of `Norms.py` about one family. -/
def NormChecks (f : ℕ) : Prop :=
  0 ≤ mode_peak f ∧ 0 < mode_blend f ∧
  ∀ c < mode_bands f + 2,
    mode_peak f < mode_room f c (mode_count f) ∧ ∀ j < mode_count f + 1, 0 < mode_claim f c j

/-- Claim `c` has room for the tables and the quadratic form of each order. -/
structure HasRoom (f c : ℕ) (N : ℕ → ℕ → ℕ → ℝ) : Prop where
  isRest : IsRest f N
  blend : 0 < mode_blend f
  rest : 0 < mode_room f c (mode_count f)
  pos : ∀ j < mode_count f, mode_first c ≤ j → 0 < mode_room f c j
  le : ∀ m < mode_levels f, ∀ k, lowPart f m k = k →
    ∑ j ∈ members f m with mode_first c ≤ j, ‖⟪slotVec f roleHole j, k⟫‖ ^ 2 / mode_room f c j +
      ⟪k, matrixOp f m (N m) k⟫.re / mode_room f c (mode_count f) ≤ ‖k‖ ^ 2

variable {f b c m L : ℕ} {χ : ℕ → Orbital} {v : Orbital} {N : ℕ → ℕ → ℕ → ℝ}

/-! ### One order -/

theorem IsRest.inner_left (h : IsRest f N) (v w : Orbital) :
    ⟪matrixOp f m (N m) v, w⟫ = ⟪v, matrixOp f m (N m) w⟫ := by
  rw [← inner_star_left, star_matrixOp (h.symm m)]

/-- Schur's test bounds the quadratic form by the peak. -/
theorem IsRest.form_le (h : IsRest f N) (pos : 0 ≤ mode_peak f)
    (rows :
      letI L := mode_levels f - m; letI terms (k) := range ((L + 1 - k) / 2)
      ∀ k < L, 0 < mode_weight f m k ∧
        ∑ x ∈ range L, √(∑ n ∈ terms k, ∑ p ∈ terms x, N m (mode_place k n) (mode_place x p) ^ 2) *
            mode_weight f m x ≤
          mode_peak f * mode_weight f m k)
    (v : Orbital) : ⟪v, matrixOp f m (N m) v⟫.re ≤ mode_peak f * ‖v‖ ^ 2 := by
  have proj := isStarProjection_orderProj (mode_levels f) m
  --> proj : IsStarProjection (orderProj (mode_levels f) ↑m)
  have form := h.form_eq (m := m) (v := v) (h.hasMatrix (N m)).flip le_rfl
  --> form : ⟪(rightPart (mode_levels f) ↑m) v, (star (matrixOp f (↑m).natAbs (N m))) ((rightPart (mode_levels f) ↑m) v)⟫.re = quadForm (labels (mode_levels f - (↑m).natAbs)) (fun x y => N m (rowOf x) (rowOf y)) fun x => ⟪lowVec (↑m) x, v⟫
  have part : rightPart (mode_levels f) m v = lowPart f m v := by simp [orderProj_eq_rightPart]
  rw [part, Int.natAbs_natCast, star_matrixOp (h.symm m), proj.inner_left, h.lowPart_matrixOp,
    ← h.inner_left, inner_lowPart h.lowPart_matrixOp, h.inner_left] at form
  --> form : ⟪v, (matrixOp f m (N m)) v⟫.re = quadForm (labels (mode_levels f - m)) … fun x => ⟪lowVec (↑m) x, v⟫
  grw [form, ← proj.norm_apply_le v, orderProj, norm_dyads_apply (orthonormal_lowVec m)]
  --> ⊢ (quadForm (labels (mode_levels f - m)) (fun x y => N m (rowOf x) (rowOf y)) fun x => ⟪lowVec (↑m) x, v⟫) ≤ mode_peak f * (rss (labels (mode_levels f - (↑m).natAbs)) fun x => ⟪lowVec (↑m) x, v⟫) ^ 2
  refine quadForm_le (w := (mode_weight f m ·)) (fun _ _ => h.symm ..) (fun k hk => ?_) _
  --> k : ℕ;  hk : k ∈ range (mode_levels f - m)
  --> ⊢ 0 < ↑(mode_weight f m k) ∧ ∑ j ∈ range (mode_levels f - m), √(∑ n ∈ range ((mode_levels f - m + 1 - k) / 2), ∑ p ∈ range ((mode_levels f - m + 1 - j) / 2), N m (rowOf ⟨k, n⟩) (rowOf ⟨j, p⟩) ^ 2) * ↑(mode_weight f m j) ≤ mode_peak f * ↑(mode_weight f m k)
  simpa only [rowOf, mode_place, Nat.cast_pos] using rows k (mem_range.1 hk)

/-- Gershgorin's test for a claim, from the first three powers of the form between the holes. -/
theorem NormChecks.hasRoom {G : ℕ → ℕ → ℕ → ℝ} (h : NormChecks f) (rest : IsRest f N)
    (hc : c < mode_bands f + 2)
    (peak : ∀ m < mode_levels f, ∀ v, ⟪v, matrixOp f m (N m) v⟫.re ≤ mode_peak f * ‖v‖ ^ 2)
    (gram : ∀ m, ∀ j ∈ members f m, ∀ k ∈ members f m, ∀ p < 3,
      letI image (p j : ℕ) := (matrixOp f m (N m) ^ p) (lowPart f m (slotVec f roleHole j))
      G p j k = ⟪image (p / 2) j, image (p - p / 2) k⟫)
    (rows :
      letI room := mode_room f c (mode_count f)
      ∀ j < mode_count f, j < mode_first c ∨
        ∑ k ∈ range (mode_count f),
            (if mode_first c ≤ k ∧ mode_order f k = mode_order f j then
              |G 0 j k + (G 1 j k + G 2 j k / (room - mode_peak f)) / room| else 0) <
          mode_room f c j) : HasRoom f c N := by
  have lt := (h.2.2 c hc).1
  --> lt : mode_peak f < mode_room f c (mode_count f)
  replace rows (j hj) (le : mode_first c ≤ j) := (rows j hj).resolve_left le.not_gt
  --> rows : ∀ j < mode_count f, mode_first c ≤ j → …
  simp only [← sum_filter] at rows
  --> rows : ∀ j < mode_count f, mode_first c ≤ j → ∑ a ∈ range (mode_count f) with mode_first c ≤ a ∧ mode_order f a = mode_order f j, |G 0 j a + (G 1 j a + G 2 j a / …) / mode_room f c (mode_count f)| < mode_room f c j
  refine ⟨rest, h.2.1, h.1.trans_lt lt, fun j hj le => (rows j hj le).trans_le' (by positivity),
    fun m hm v low => ?_⟩
  --> m : ℕ;  hm : m < mode_levels f;  v : Orbital;  low : (lowPart f m) v = v
  --> ⊢ ∑ j ∈ members f m with mode_first c ≤ j, ‖⟪slotVec f 0 j, v⟫‖ ^ 2 / mode_room f c j + ⟪v, (matrixOp f m (N m)) v⟫.re / mode_room f c (mode_count f) ≤ ‖v‖ ^ 2
  nth_rw 1 [← low]
  --> ⊢ ∑ j ∈ members f m with mode_first c ≤ j, ‖⟪slotVec f 0 j, (lowPart f m) v⟫‖ ^ 2 / mode_room f c j + … ≤ ‖v‖ ^ 2
  simp only [← (isStarProjection_orderProj _ _).inner_left]
  --> ⊢ ∑ x ∈ members f m with mode_first c ≤ x, ‖⟪(orderProj (mode_levels f) ↑m) (slotVec f 0 x), v⟫‖ ^ 2 / mode_room f c x + … ≤ ‖v‖ ^ 2
  refine weighted_bessel rest.inner_left (peak m hm) (h.1.trans_lt lt) lt
    (fun j hj => (rows j (by grind) (by grind)).trans_eq' (sum_congr (by grind) fun k hk => ?_)) v
  --> j : ℕ;  hj : j ∈ {j ∈ members f m | mode_first c ≤ j};  k : ℕ
  --> hk : k ∈ {j ∈ members f m | mode_first c ≤ j}  ⊢ (long)
  rw [← norm_eq_abs, ← Complex.norm_real]
  push_cast
  simp [gram m j (mem_filter.1 hj).1 k (mem_filter.1 hk).1]

/-- The inequality of `HasRoom`, summed over all orders of both signs. -/
theorem HasRoom.sum_le (room : HasRoom f c N) (h : IsFamily f) (v : Orbital) :
    ∑ i ∈ Ico (2 * mode_first c) (2 * mode_count f),
          ‖⟪placeVec f roleHole i, lowProj (mode_levels f) v⟫‖ ^ 2 / mode_room f c (i / 2) +
        restForm f (mode_levels f) N v / mode_room f c (mode_count f) ≤
      ‖lowProj (mode_levels f) v‖ ^ 2 := by
  rw [← sum_rightPart]
  --> ⊢ … ≤ ∑ m ∈ Ioo (-↑(mode_levels f)) ↑(mode_levels f), ‖(rightPart (mode_levels f) m) v‖ ^ 2
  refine le_of_eq_of_le ?_
    (sum_le_sum fun m hm => room.le m.natAbs (by grind) _ (orderProj_rightPart le_rfl))
  --> ⊢ … = ∑ i ∈ …, (∑ j ∈ members f i.natAbs with mode_first c ≤ j, ‖⟪slotVec f 0 j, (rightPart (mode_levels f) i) v⟫‖ ^ 2 / mode_room f c j + ⟪(rightPart (mode_levels f) i) v, (matrixOp f i.natAbs (N i.natAbs)) ((rightPart (mode_levels f) i) v)⟫.re / mode_room f c (mode_count f))
  rw [sum_add_distrib, restForm, sum_div, add_left_inj, eq_comm,
    sum_comm' (t' := Ico (mode_first c) (mode_count f))
      (s' := fun j => {(mode_order f j : ℤ), -(mode_order f j : ℤ)}) fun m j => by
        --> m : ℤ;  j : ℕ
        --> ⊢ m ∈ … ∧ j ∈ {j ∈ members f m.natAbs | mode_first c ≤ j} ↔ m ∈ {↑(mode_order f j), -↑(mode_order f j)} ∧ j ∈ Ico (mode_first c) (mode_count f)
        have := fun hj => (h.modes j hj).order_lt
        --> this : j < mode_count f → mode_order f j < mode_levels f
        grind, ← sum_placed]
  --> ⊢ ∑ i ∈ …, ‖⟪placed (mode_order f) (fun j => (orderProj (mode_levels f) ↑(mode_order f j)) (slotVec f 0 j)) i, v⟫‖ ^ 2 / mode_room f c (i / 2) = ∑ i ∈ Ico (2 * mode_first c) (2 * mode_count f), …
  refine sum_congr rfl fun i hi => ?_
  --> i : ℕ;  hi : i ∈ Ico (2 * mode_first c) (2 * mode_count f)
  --> ⊢ ‖⟪placed (mode_order f) (fun j => (orderProj (mode_levels f) ↑(mode_order f j)) (slotVec f 0 j)) i, v⟫‖ ^ 2 / mode_room f c (i / 2) = ‖⟪placeVec f 0 i, (lowProj (mode_levels f)) v⟫‖ ^ 2 / mode_room f c (i / 2)
  rw [← lowProj_placed ((h.modes _ (by grind)).mem 0), (isStarProjection_lowProj _).inner_left]

/-- The holes of the modes hardly overlap a high hole. -/
theorem IsFamily.rss_high (h : IsFamily f) (first : ℕ) (v : Orbital) :
    letI w := v - lowProj (mode_levels f) v
    rss (Ico first (2 * mode_count f)) (⟪placeVec f roleHole ·, w⟫) ≤ mode_excess f * ‖w‖ := by
  have proj := isStarProjection_lowProj (mode_levels f)
  --> proj : IsStarProjection (lowProj (mode_levels f))
  let high (j) := slotVec f roleHole j - lowPart f (mode_order f j) (slotVec f roleHole j)
  refine (rss_subset (t := range (2 * mode_count f)) (by grind)).trans <|
    le_of_eq_of_le (rss_congr fun i hi => ?_)
      ((ColumnsLe.of_rss_le (v := placed (mode_order f) high) (sqrt_le_sqrt ?_)).rss_le _)
  --> i : ℕ;  hi : i ∈ range (2 * mode_count f)
  --> ⊢ ‖⟪placeVec f 0 i, v - (lowProj (mode_levels f)) v⟫‖ = ‖⟪placed (mode_order f) high i, v - (lowProj (mode_levels f)) v⟫‖
  · rw [placed_sub, ← lowProj_placed ((h.modes _ (by grind)).mem 0), inner_sub_left,
      proj.inner_left, map_sub, proj.apply_apply, sub_self, inner_zero_right, sub_zero]
  --> ⊢ ∑ i ∈ range (2 * mode_count f), ‖placed (mode_order f) high i‖ ^ 2 ≤ ∑ j ∈ range (mode_count f), 2 * mode_beyond (mode_levels f) (mode_table f 0 j) ^ 2
  rw [sum_pairs]
  --> ⊢ ∑ h ∈ range (mode_count f), (‖placed (mode_order f) high (2 * h)‖ ^ 2 + ‖placed (mode_order f) high (2 * h + 1)‖ ^ 2) ≤ …
  refine sum_le_sum fun j hj => ?_
  --> j : ℕ;  hj : j ∈ range (mode_count f)
  --> ⊢ ‖placed (mode_order f) high (2 * j)‖ ^ 2 + ‖placed (mode_order f) high (2 * j + 1)‖ ^ 2 ≤ …
  have mode := h.modes j (mem_range.1 hj)
  --> mode : IsMode f j
  grw [placed_even, placed_odd, ← mode.norm_high, lowProj_eq (mode.mem 0)]
  --> ⊢ ‖high j‖ ^ 2 + ‖if mode_order f j = 0 then 0 else reflect (high j)‖ ^ 2 ≤ 2 * ‖slotVec f 0 j - (orderProj (mode_levels f) ↑(mode_order f j)) (slotVec f 0 j)‖ ^ 2
  split_ifs <;> simp [high, two_mul, -map_sub]

namespace AreExact

variable (h : AreExact f χ)
include h

/-! ### Beyond all modes -/

/-- In each order, the modes leave no more than the error `d` of our guess. The guess for a negative
order uses the mirror images. -/
theorem exists_error (L : ℕ) (v : Orbital) (m : ℤ) :
    letI k := rightPart L m v
    ∃ d ∈ ofOrder m, ‖d‖ = ‖familyOp f k - guess f m.natAbs k‖ ∧
      projBeyond χ (2 * mode_count f) (familyOp f (orderProj L m v)) =
        projBeyond χ (2 * mode_count f) d := by
  let S : Op := if 0 ≤ m then 1 else reflect
  let spanned := ofOrder m ⊓ LinearMap.ker (projBeyond χ (2 * mode_count f)).toLinearMap
  obtain ⟨mem, zero⟩ : guess f m.natAbs (rightPart L m v) ∈ spanned.comap S.toLinearMap := by
    refine memberOp_mem fun j hj e => ?_
    --> j : ℕ;  hj : j < mode_count f;  e : mode_order f j = m.natAbs
    --> ⊢ slotVec f 1 j ∈ Submodule.comap (↑S) spanned
    have mem := (h.modes j hj).mem 1
    --> mem : slotVec f 1 j ∈ ofOrder ↑(mode_order f j)
    by_cases pos : 0 ≤ m
    --> pos : 0 ≤ m
    · simpa [S, spanned, pos, placeVec, show (mode_order f j : ℤ) = m by omega] using
        And.intro mem (h.close (2 * j) (by omega)).1
    --> pos : ¬0 ≤ m
    · have : -(mode_order f j : ℤ) = m ∧ mode_order f j ≠ 0 := by omega
      simpa [S, spanned, pos, placeVec, this] using
        And.intro (reflect_mem mem) (h.close (2 * j + 1) (by omega)).1
  refine ⟨_, sub_mem (apply_mem h.familyOp_mem (orderProj_mem (L := L) (v := v))) mem, ?_, ?_⟩
  --> ⊢ ‖(familyOp f) ((orderProj L m) v) - ↑S ((guess f m.natAbs) ((rightPart L m) v))‖ = …
  · by_cases pos : 0 ≤ m <;>
      simp [S, orderProj_eq_rightPart, pos, apply_reflect h.familyOp_mem, ← map_sub]
  --> ⊢ … = (projBeyond χ (2 * mode_count f)) ((familyOp f) ((orderProj L m) v) - ↑S ((guess f m.natAbs) ((rightPart L m) v)))
  · rwa [map_sub, eq_comm, sub_eq_self]

/-- **What all modes leave of a low hole.** The errors of different orders are orthogonal. -/
theorem low_rest (rest : IsRest f N) (le : L ≤ mode_levels f) (v : Orbital) :
    ‖projBeyond χ (2 * mode_count f) (familyOp f (lowProj L v))‖ ^ 2 ≤ restForm f L N v := by
  choose d mem norm eq using h.exists_error L v
  --> d : ℤ → Orbital;  mem : ∀ (m : ℤ), d m ∈ ofOrder m
  --> norm : ∀ (m : ℤ), ‖d m‖ = ‖(familyOp f) ((rightPart L m) v) - (guess f m.natAbs) ((rightPart L m) v)‖
  --> eq : ∀ (m : ℤ), (projBeyond χ (2 * mode_count f)) ((familyOp f) ((orderProj L m) v)) = (projBeyond χ (2 * mode_count f)) (d m)
  grw [lowProj, _root_.sum_apply, map_sum, map_sum, sum_congr rfl fun m _ => eq m, ← map_sum,
    h.norm_projBeyond_le, norm_sum_sq fun m _ m' _ => inner_orders (mem m) (mem m')]
  --> ⊢ ∑ i ∈ Ioo (-↑L) ↑L, ‖d i‖ ^ 2 ≤ restForm f L N v
  exact sum_le_sum fun m _ => norm m ▸ rest.le _ (by grind) _ (orderProj_rightPart le)

/-- The high holes add little to what any modes leave. -/
theorem norm_le_low (n : ℕ) (v : Orbital) :
    letI low := lowProj (mode_levels f) v
    ‖projBeyond χ n (familyOp f v)‖ ≤
      ‖projBeyond χ n (familyOp f low)‖ + mode_high f * ‖v - low‖ := by
  grw [← ContinuousLinearMap.le_of_opNorm_le _ h.high,
    ← h.norm_projBeyond_le (n := n) ((_ * _ : Op) _), ← norm_add_le]
  --> ⊢ ‖(projBeyond χ n) ((familyOp f) v)‖ ≤ ‖… + (projBeyond χ n) ((familyOp f * (1 - lowProj (mode_levels f))) (v - (lowProj (mode_levels f)) v))‖
  simp [(isStarProjection_lowProj _).apply_apply]

/-! ### Strengths -/

/-- The tables of the holes give the shares of the later modes, up to small errors. -/
theorem exists_slips (first : ℕ) (v : Orbital) :
    ∃ y : ℕ → ℂ, rss (Ico first (2 * mode_count f)) y ≤ mode_slip f * ‖v‖ ∧
      ∀ i, ‖⟪χ i, familyOp f v⟫‖ ≤ ‖⟪placeVec f roleHole i, v⟫‖ + ‖y i‖ :=
  ⟨_, (rss_subset (by grind)).trans (h.columnsLe_slip.rss_le v),
    fun i => by rw [inner_sub_left, inner_star_left]; /-> ⊢ ‖⟪χ i, (familyOp f) v⟫‖ ≤ ‖⟪placeVec f 0 i, v⟫‖ + ‖⟪χ i, (familyOp f) v⟫ - ⟪placeVec f 0 i, v⟫‖ -/ exact norm_le_insert' ..⟩

/-- **Bessel's inequality with strengths.** -/
theorem bessel (room : HasRoom f c N) (v : Orbital) :
    ∑ i ∈ Ico (2 * mode_first c) (2 * mode_count f),
          (‖⟪χ i, familyOp f v⟫‖ / mode_claim f c (i / 2)) ^ 2 +
        (‖projBeyond χ (2 * mode_count f) (familyOp f v)‖ / mode_claim f c (mode_count f)) ^ 2 ≤
      ‖v‖ ^ 2 := by
  obtain ⟨blend, rest⟩ := And.intro room.blend room.rest
  --> blend : 0 < mode_blend f;  rest : 0 < mode_room f c (mode_count f)
  obtain ⟨y, small, near⟩ := h.exists_slips (2 * mode_first c) v
  -- The errors of the tables and the high holes each use their part of the claim.
  --> y : ℕ → ℂ;  small : rss (Ico (2 * mode_first c) (2 * mode_count f)) y ≤ mode_slip f * ‖v‖
  --> near : ∀ (i : ℕ), ‖⟪χ i, (familyOp f) v⟫‖ ≤ ‖⟪placeVec f 0 i, v⟫‖ + ‖y i‖
  have pos (i) (hi : i ∈ Ico (2 * mode_first c) (2 * mode_count f)) :=
    room.pos (i / 2) (by grind) (by grind)
  --> pos : ∀ i ∈ Ico (2 * mode_first c) (2 * mode_count f), 0 < mode_room f c (i / 2)
  have modes := (sum_add_sq_le (fun i hi => add_pos_of_pos_of_nonneg (pos i hi) (by positivity))
      blend small _).trans <|
    add_le_add_left (sum_add_sq_le (θ := 0.05) pos (by norm_num)
      (h.rss_high _ v) (‖⟪placeVec f roleHole ·, lowProj (mode_levels f) v⟫‖)) _
  have others := (pow_le_pow_left₀ (norm_nonneg _) (h.norm_le_low (2 * mode_count f) v) 2).trans
    (add_mul_sq_le (θ := 0.95) rest (by norm_num) ..)
  --> others : ‖(projBeyond χ (2 * mode_count f)) ((familyOp f) v)‖ ^ 2 ≤ (mode_room f c (mode_count f) + mode_high f ^ 2 / 0.95) * (‖(projBeyond χ (2 * mode_count f)) ((familyOp f) ((lowProj (mode_levels f)) v))‖ ^ 2 / mode_room f c (mode_count f) + 0.95 * ‖v - (lowProj (mode_levels f)) v‖ ^ 2)
  grw [← div_le_iff₀' (by positivity), h.low_rest room.isRest le_rfl] at others
  --> others : … / … ≤ restForm f (mode_levels f) N v / mode_room f c (mode_count f) + …
  rw [(isStarProjection_lowProj _).norm_sub_sq] at modes others
  --> others : … ≤ … + 0.95 * (‖v‖ ^ 2 - ‖(lowProj (mode_levels f)) v‖ ^ 2)
  refine le_of_mul_le_mul_right (a := 1 + mode_blend f)
    (le_trans ?_ ((add_le_add modes others).trans (by linarith [room.sum_le h.2 v])))
    (by positivity)
  --> ⊢ (… + …) * (1 + mode_blend f) ≤ ∑ i ∈ Ico (2 * mode_first c) (2 * mode_count f), (‖⟪placeVec f 0 i, (lowProj (mode_levels f)) v⟫‖ + ‖⟪placeVec f 0 i, v - (lowProj (mode_levels f)) v⟫‖ + ‖y i‖) ^ 2 / (mode_room f c (i / 2) + mode_excess f ^ 2 / 5e-2 + mode_slip f ^ 2 / mode_blend f) + ‖(projBeyond χ (2 * mode_count f)) ((familyOp f) v)‖ ^ 2 / (mode_room f c (mode_count f) + mode_high f ^ 2 / 0.95)
  simp only [add_mul, sum_mul, div_pow, div_mul, mode_room]
  refine add_le_add (sum_le_sum fun i hi => ?_) (by simp)
  --> i : ℕ;  hi : i ∈ Ico (2 * mode_first c) (2 * mode_count f)
  --> ⊢ ‖⟪χ i, (familyOp f) v⟫‖ ^ 2 / (mode_claim f c (i / 2) ^ 2 / (1 + mode_blend f)) ≤ … / ((mode_claim f c (i / 2) ^ 2 / (1 + mode_blend f) - if i / 2 < mode_count f then mode_excess f ^ 2 / 5e-2 + mode_slip f ^ 2 / mode_blend f else mode_high f ^ 2 / 0.95) + mode_excess f ^ 2 / 5e-2 + mode_slip f ^ 2 / mode_blend f)
  grw [ite_eq_left (by grind), add_assoc (_ - _), sub_add_cancel, near, inner_sub_right,
    ← norm_le_insert']

/-- The shares of the later modes and the part beyond all modes add in squares. -/
theorem norm_tail_sq (hb : b ≤ mode_bands f) (v : Orbital) :
    ‖projBeyond χ (2 * mode_cut b) v‖ ^ 2 =
      ‖projBeyond χ (2 * mode_count f) v‖ ^ 2 +
        rss (Ico (2 * mode_cut b) (2 * mode_count f)) (⟪χ ·, v⟫) ^ 2 := by
  rw [rss_sq, sum_Ico_eq_sub _ (by grind [h.cuts b hb])]
  --> ⊢ … = … + (∑ k ∈ range (2 * mode_count f), ‖⟪χ k, v⟫‖ ^ 2 - ∑ k ∈ range (2 * mode_cut b), ‖⟪χ k, v⟫‖ ^ 2)
  linarith [h.norm_sq_eq v (2 * mode_cut b), h.norm_sq_eq v (2 * mode_count f)]

/-- **The norm of what the first bands leave.** -/
theorem norm_le (hb : b ≤ mode_bands f) (room : HasRoom f (b + 1) N) (pos : 0 < mode_norm f b) :
    ‖projBeyond χ (2 * mode_cut b) * familyOp f‖ ≤ mode_norm f b :=
  ContinuousLinearMap.opNorm_le_bound _ pos.le fun v =>
    le_of_sq_le_sq (by
        --> ⊢ ‖(projBeyond χ (2 * mode_cut b) * familyOp f) v‖ ^ 2 ≤ (mode_norm f b * ‖v‖) ^ 2
        rw [mul_pow, ← div_le_iff₀' (by positivity), mul_apply_eq_comp, h.norm_tail_sq hb, add_comm]
        --> ⊢ ((rss (Ico (2 * mode_cut b) (2 * mode_count f)) fun x => ⟪χ x, (familyOp f) v⟫) ^ 2 + ‖(projBeyond χ (2 * mode_count f)) ((familyOp f) v)‖ ^ 2) / mode_norm f b ^ 2 ≤ ‖v‖ ^ 2
        simpa [mode_claim, mode_first, rss_sq, div_pow, add_div, sum_div] using h.bessel room v)
      (by positivity)

end AreExact

end Jellium.Sharp.Modes

end

end Jellium.Upper.Sharp.Modes.Norm

section Jellium.Upper.Sharp.Modes.Corner

/-!
# What the modes leave of the radial hole at a corner

Each coefficient of that hole is a product of two numbers, of which one depends on the circle and
the other on the ray. So the checker sums over the terms only once for a whole circle.

This justifies `circle_holds` in `Rests.py`. The main statement is `IsCorner.norm_le`.
-/

open Real Finset Numerics Jellium.Math Jellium.Kick Jellium.Dipoles Jellium.Sharp.Sea
open scoped Shortcuts ComplexConjugate ComplexInnerProductSpace

noncomputable section

namespace Jellium.Sharp.Modes

/-- A sum over the rows of the degree `m + k`, weighted by the coefficients on circle `r`. -/
def overSpot (r L part m k : ℕ) (c : ℕ → ℝ) : ℝ :=
  ∑ n ∈ range ((L - m + 1 - k) / 2), c (mode_place k n) * mode_ring_spot r part (m + k) n

/-- On circle `r`, family `f` uses `L` levels. The zonal harmonic about `ω` of the degree `m + k`
has the share `T m k` of the order `m`, if we reflect `ω` once for each of `e` conjugations. -/
structure IsCorner (f r L e : ℕ) (T : ℕ → ℕ → ℝ) (ω : Dir) : Prop
    extends IsFamily f, GuestChecks where
  reach : L ≤ mode_reach r ∧ L ≤ mode_levels f
  tilt : ∀ m, ∀ k < L - m,
    T m k = (-1) ^ (e * k) * sea_harmonic m (m + k) (ω.1 2) / √(2 * (m + k : ℕ) + 1)

/-- The conjugate hole on a ray has the same sums as the plain one on its mirror image, which
touches the same cells. -/
theorem exists_ray {f a y : ℕ} (pos : 0 < mode_sectors f) (ha : a ≤ mode_sectors f) (hy : y < 2)
    (e : ℕ) :
    ∃ a' ≤ mode_sectors f, ∃ y' < 2, (∀ b i, mode_cell f b i (a' - y') = mode_cell f b i (a - y)) ∧
      ∀ m k, mode_tilt f a' m (m + k) = (-1) ^ (e * k) * mode_tilt f a m (m + k) := by
  obtain σ | σ := neg_one_pow_eq_or ℝ e
  --> σ : (-1) ^ e = 1
  · exact ⟨a, ha, y, hy, by simp [pow_mul, σ]⟩
  --> σ : (-1) ^ e = -1
  refine ⟨mode_sectors f - a, by omega, 1 - y, by omega,
    fun b i => congrArg mode_cells (congrArg _ (by omega)), fun m k => ?_⟩
  --> m k : ℕ  ⊢ mode_tilt f (mode_sectors f - a) m (m + k) = (-1) ^ (e * k) * mode_tilt f a m (m + k)
  simp [mode_tilt, pow_mul, σ, ha, mul_sub, sub_div, pos.ne', sea_harmonic, sharp_gegenbauer_eq,
    gegenbauer_neg]
  --> ⊢ √(1 - cos (π * ↑a / ↑(mode_sectors f)) ^ 2) ^ m * ((-1) ^ k * gegenbauer m k (cos (π * ↑a / ↑(mode_sectors f))) 1) * (√2 / √(up_gegenbauer_norm m k)) / √(2 * (↑m + ↑k) + 1) = (-1) ^ k * (√(1 - cos (π * ↑a / ↑(mode_sectors f)) ^ 2) ^ m * gegenbauer m k (cos (π * ↑a / ↑(mode_sectors f))) 1 * (√2 / √(up_gegenbauer_norm m k)) / √(2 * (↑m + ↑k) + 1))
  ring

/-- The modes' shares need few digits, so a crude bound on their rounding will do. -/
theorem isSigned_short {x : ℕ → ℕ} {a b : ℕ → ℝ} {n e : ℕ} (short : n ≤ 200)
    (h : ∀ k < n, IsSigned (x k) (a k) e ∧ |b k| ≤ 1) :
    IsSigned (sea_dot (∑ k ∈ range n, sea_term (x k) (sea_wide 5 (b k))) (∑ k ∈ range n, x k))
      (∑ k ∈ range n, a k * b k) (310 * e + 802 : ℕ) := by
  refine (IsDot.sum fun k hk => (h k (mem_range.1 hk)).elim fun h le =>
    h.term (isWide_wide le (.inr rfl)) le).isSigned.mono rfl ?_
  --> ⊢ ∑ k ∈ range n, (↑e * (1 + 2 ^ 5 / 60) + 4) + 2 ≤ ↑(310 * e + 802)
  grw [sum_const, card_range, nsmul_eq_mul, short]
  --> ⊢ ↑200 * (↑e * (1 + 2 ^ 5 / 60) + 4) + 2 ≤ ↑(310 * e + 802)
  push_cast
  --> ⊢ 200 * (↑e * (1 + 2 ^ 5 / 60) + 4) + 2 ≤ 310 * ↑e + 802
  linarith [e.cast_nonneg (α := ℝ)]

namespace IsCorner

variable {f r L b e : ℕ} {T : ℕ → ℕ → ℝ} {N : ℕ → ℕ → ℕ → ℝ} {ω : Dir} (h : IsCorner f r L e T ω)
include h

/-- All coefficients of one order depend on the azimuth by the same phase. -/
theorem exists_phase (m : ℤ) :
    ∃ φ, ∀ x ∈ labels (L - m.natAbs), ⟪lowVec m x, radialHole e (mode_radius r • ω)⟫ =
      conj (ofParts e (mode_ring_spot r · (m.natAbs + x.1) x.2 * T m.natAbs x.1)) *
        conj (cis φ) := by
  obtain ⟨mem, φ, polar⟩ := exists_direction ω
  --> mem : (↑ω).ofLp 2 ∈ Set.Icc (-1) 1;  φ : ℝ;  polar : direction ((↑ω).ofLp 2) φ = ↑ω
  refine ⟨m * φ + (e * m.natAbs : ℕ) * π, fun x hx => ?_⟩
  --> x : Label;  hx : x ∈ labels (L - m.natAbs)
  --> ⊢ … = … * (starRingEnd ℂ) (cis (↑m * φ + ↑(e * m.natAbs) * π))
  have lt : m.natAbs + x.1 + 2 * x.2 < mode_reach r := by grind [h.reach]
  have sign (n : ℕ) : cis (n * π) = (-1) ^ n := by simp [cis, mul_assoc, Complex.exp_nat_mul]
  rw [← inner_conj_symm, ← map_mul, lowVec, inner_radialHole le_self_add (mode_radius_pos r),
    cis_add, sign, h.tilt m.natAbs x.1 (by grind)]
  --> ⊢ (starRingEnd ℂ) (((-1) ^ (e * (m.natAbs + x.fst)) * ofParts e fun x_1 => mode_spot (mode_radius r) x_1 (m.natAbs + x.fst) x.snd) / ↑√(2 * ↑(m.natAbs + x.fst) + 1) * sphY (m.natAbs + x.fst) m ↑ω) = (starRingEnd ℂ) ((ofParts e fun x_1 => … * ((-1) ^ (e * x.fst) * sea_harmonic m.natAbs (m.natAbs + x.fst) ((↑ω).ofLp 2) / √(2 * ↑(m.natAbs + x.fst) + 1))) * (cis (↑m * φ) * (-1) ^ (e * m.natAbs)))
  nth_rw 1 [← polar]
  --> ⊢ (starRingEnd ℂ) (… * sphY (m.natAbs + x.fst) m (direction ((↑ω).ofLp 2) φ)) = …
  congr 1
  simp only [sphY_direction mem, mode_ring_spot, lt, ite_true, ofParts, Complex.mk_eq_add_mul_I]
  push_cast; ring

/-- The quadratic form at a corner, as the checker sums it. It doesn't depend on the azimuth, or on
the sign of an order. -/
theorem restForm_eq (symm : ∀ m i k, N m i k = N m k i) :
    restForm f L N (radialHole e (mode_radius r • ω)) =
      ∑ m ∈ range L, sea_copies m * ∑ k ∈ range (L - m),
        (∑ x ∈ range (k + 1), (if x ≤ k then
          sea_copies (k - x) *
            ∑ part ∈ range 2, overSpot r L part m k fun i => overSpot r L part m x (N m i)
          else 0) * T m x) * T m k := by
  simp only [← nsmul_eq_mul, ← sum_orders, restForm]
  refine sum_congr rfl fun m _ => ?_
  --> m : ℤ;  x✝ : m ∈ Ioo (-↑L) ↑L
  --> ⊢ ⟪(rightPart L m) (radialHole e (mode_radius r • ↑ω)), (matrixOp f m.natAbs (N m.natAbs)) ((rightPart L m) (radialHole e (mode_radius r • ↑ω)))⟫.re = ∑ x ∈ range (L - m.natAbs), (∑ x_1 ∈ range (x + 1), (if x_1 ≤ x then sea_copies (x - x_1) • ∑ part ∈ range 2, overSpot r L part m.natAbs x fun i => overSpot r L part m.natAbs x_1 (N m.natAbs i) else 0) * T m.natAbs x_1) * T m.natAbs x
  obtain ⟨φ, coeff⟩ := h.exists_phase m
  --> φ : ℝ
  --> coeff : ∀ x ∈ labels (L - m.natAbs), ⟪lowVec m x, radialHole e (mode_radius r • ↑ω)⟫ = (starRingEnd ℂ) (ofParts e fun x_1 => mode_ring_spot r x_1 (m.natAbs + x.fst) x.snd * T m.natAbs x.fst) * (starRingEnd ℂ) (cis φ)
  rw [h.form_eq (h.hasMatrix _) h.reach.2, quadForm, sum_comm]
  --> ⊢ ∑ y ∈ labels (L - m.natAbs), ∑ x ∈ labels (L - m.natAbs), N m.natAbs (rowOf y) (rowOf x) * ((starRingEnd ℂ) ⟪lowVec m x, radialHole e (mode_radius r • ↑ω)⟫ * ⟪lowVec m y, radialHole e (mode_radius r • ↑ω)⟫).re = …
  simp +contextual only [coeff, map_mul, Complex.conj_conj, mul_mul_mul_comm _ (cis φ),
    Complex.mul_conj' (cis φ), norm_cis]
  --> ⊢ ∑ x ∈ labels (L - m.natAbs), ∑ x_1 ∈ labels (L - m.natAbs), N m.natAbs (rowOf x) (rowOf x_1) * ((ofParts e fun x => mode_ring_spot r x (m.natAbs + x_1.fst) x_1.snd * T m.natAbs x_1.fst) * (starRingEnd ℂ) (ofParts e fun x_2 => mode_ring_spot r x_2 (m.natAbs + x.fst) x.snd * T m.natAbs x.fst) * ↑1 ^ 2).re = …
  simp only [labels, sum_sigma, sum_comm (s := range (_ / 2)) (t := range (L - _))]
  --> ⊢ ∑ x ∈ range (L - m.natAbs), ∑ y ∈ range (L - m.natAbs), ∑ x_1 ∈ range ((L - m.natAbs + 1 - x) / 2), ∑ x_2 ∈ range ((L - m.natAbs + 1 - y) / 2), N m.natAbs (rowOf ⟨x, x_1⟩) (rowOf ⟨y, x_2⟩) * ((ofParts e fun x => mode_ring_spot r x (m.natAbs + y) x_2 * T m.natAbs y) * (starRingEnd ℂ) (ofParts e fun x_3 => mode_ring_spot r x_3 (m.natAbs + x) x_1 * T m.natAbs x) * ↑1 ^ 2).re = …
  rw [sum_triangle _ fun k x => sum_comm.trans (by congr! 3; /-> k x : ℕ;  a✝¹ : x✝¹ ∈ range ((L - m.natAbs + 1 - x) / 2);  a✝ : x✝ ∈ range ((L - m.natAbs + 1 - k) / 2)  ⊢ N m.natAbs (rowOf ⟨k, x✝⟩) (rowOf ⟨x, x✝¹⟩) = N m.natAbs (rowOf ⟨x, x✝¹⟩) (rowOf ⟨k, x✝⟩) -/ exacts [symm .., by simp; ring])]
  --> ⊢ ∑ n ∈ range (L - m.natAbs), ∑ o ∈ range (n + 1), sea_copies (n - o) • ∑ x ∈ range ((L - m.natAbs + 1 - n) / 2), ∑ y ∈ range ((L - m.natAbs + 1 - o) / 2), N m.natAbs (rowOf ⟨n, x⟩) (rowOf ⟨o, y⟩) * ((ofParts e fun x => mode_ring_spot r x (m.natAbs + o) y * T m.natAbs o) * (starRingEnd ℂ) (ofParts e fun x_1 => mode_ring_spot r x_1 (m.natAbs + n) x * T m.natAbs n) * ↑1 ^ 2).re = …
  simp only [sum_mul]
  --> ⊢ … = ∑ x ∈ range (L - m.natAbs), ∑ i ∈ range (x + 1), (if i ≤ x then sea_copies (x - i) • ∑ part ∈ range 2, overSpot r L part m.natAbs x fun i_1 => overSpot r L part m.natAbs i (N m.natAbs i_1) else 0) * T m.natAbs i * T m.natAbs x
  congr! 2 with k _ x hx
  --> k : ℕ;  a✝ : k ∈ range (L - m.natAbs);  x : ℕ;  hx : x ∈ range (k + 1)  ⊢ (long)
  simp only [mem_range_succ_iff.1 hx, ite_true, smul_mul_assoc, overSpot, sum_mul,
    sum_comm (s := range 2)]
  congr! 3
  --> a✝¹ : x✝¹ ∈ range ((L - m.natAbs + 1 - k) / 2);  a✝ : x✝ ∈ range ((L - m.natAbs + 1 - x) / 2)
  --> ⊢ N m.natAbs (rowOf ⟨k, x✝¹⟩) (rowOf ⟨x, x✝⟩) * ((ofParts e fun x_1 => mode_ring_spot r x_1 (m.natAbs + x) x✝ * T m.natAbs x) * (starRingEnd ℂ) (ofParts e fun x => mode_ring_spot r x (m.natAbs + k) x✝¹ * T m.natAbs k) * ↑1 ^ 2).re = ∑ i ∈ range 2, N m.natAbs (mode_place k x✝¹) (mode_place x x✝) * mode_ring_spot r i (m.natAbs + x) x✝ * mode_ring_spot r i (m.natAbs + k) x✝¹ * T m.natAbs x * T m.natAbs k
  obtain σ | σ := neg_one_pow_eq_or ℝ e <;>
    simp [sum_range_succ, rowOf, mode_place, ofParts, σ] <;> ring

/-- The shares of the modes' holes at a corner, from mode `first` on, as the checker sums them. -/
theorem rss_eq (first : ℕ) :
    rss (Ico (2 * first) (2 * mode_count f))
        (⟪placeVec f roleHole ·, lowProj L (radialHole e (mode_radius r • ω))⟫) =
      √(∑ j ∈ range (mode_count f - first),
        letI m := mode_order f (first + j)
        sea_copies m * ∑ part ∈ range 2,
          (∑ k ∈ range (L - m), overSpot r L part m k (mode_coeff f (first + j)) * T m k) ^ 2) := by
  refine congrArg sqrt ((sum_congr rfl fun i hi => ?_).trans
    ((sum_placed (L := L) (order := mode_order f) (V := slotVec f roleHole)
      (v := radialHole e (mode_radius r • ω)) 1).trans ?_))
  --> i : ℕ;  hi : i ∈ Ico (2 * first) (2 * mode_count f)
  --> ⊢ ‖(fun x => …) i‖ ^ 2 = ‖⟪placed (mode_order f) (fun j => (orderProj L ↑(mode_order f j)) (slotVec f 0 j)) i, radialHole e (mode_radius r • ↑ω)⟫‖ ^ 2 / 1 (i / 2)
  · rw [← lowProj_placed ((h.modes _ (by grind)).mem 0), (isStarProjection_lowProj L).inner_left]
    --> ⊢ … = ‖⟪placed (mode_order f) (slotVec f 0) i, (lowProj L) (radialHole e (mode_radius r • ↑ω))⟫‖ ^ 2 / 1 (i / 2)
    exact (div_one _).symm
  --> ⊢ ∑ j ∈ Ico first (mode_count f), ∑ m ∈ {↑(mode_order f j), -↑(mode_order f j)}, ‖⟪slotVec f 0 j, (rightPart L m) (radialHole e (mode_radius r • ↑ω))⟫‖ ^ 2 / 1 j = ∑ j ∈ range (mode_count f - first), …
  rw [sum_Ico_eq_sum_range]
  --> ⊢ ∑ k ∈ range (mode_count f - first), ∑ m ∈ {↑(mode_order f (first + k)), -↑(mode_order f (first + k))}, ‖⟪slotVec f 0 (first + k), …⟫‖ ^ 2 / 1 (first + k) = …
  refine sum_congr rfl fun j hj => ?_
  --> j : ℕ;  hj : j ∈ range (mode_count f - first)
  --> ⊢ ∑ m ∈ {↑(mode_order f (first + j)), -↑(mode_order f (first + j))}, ‖⟪slotVec f 0 (first + j), …⟫‖ ^ 2 / 1 (first + j) = …
  rw [← nsmul_eq_mul]
  --> ⊢ … = sea_copies (mode_order f (first + j)) • …
  refine (sum_eq_card_nsmul fun m hm => ?_).trans (congrArg (· • _) (by grind [sea_copies]))
  --> m : ℤ;  hm : m ∈ {↑(mode_order f (first + j)), -↑(mode_order f (first + j))}
  --> ⊢ ‖⟪slotVec f 0 (first + j), (rightPart L m) (radialHole e (mode_radius r • ↑ω))⟫‖ ^ 2 / 1 (first + j) = ∑ part ∈ range 2, (∑ k ∈ range (L - mode_order f (first + j)), overSpot r L part (mode_order f (first + j)) k (mode_coeff f (first + j)) * T (mode_order f (first + j)) k) ^ 2
  obtain ⟨φ, coeff⟩ := h.exists_phase m
  --> φ : ℝ
  --> coeff : ∀ x ∈ labels (L - m.natAbs), ⟪lowVec m x, radialHole e (mode_radius r • ↑ω)⟫ = (starRingEnd ℂ) (ofParts e fun x_1 => mode_ring_spot r x_1 (m.natAbs + x.fst) x.snd * T m.natAbs x.fst) * (starRingEnd ℂ) (cis φ)
  have order : mode_order f (first + j) = m.natAbs := by grind
  have coeffs := h.coeffs_hole (mem_members.2 ⟨by grind, order⟩)
  --> coeffs : HasCoeffs f m.natAbs (slotVec f 0 (first + j)) (mode_coeff f (first + j))
  rw [rightPart, dyads_apply, inner_sum,
    sum_congr rfl fun x hx => by
      --> x : Label;  hx : x ∈ labels (L - m.natAbs)
      --> ⊢ ⟪slotVec f 0 (first + j), ⟪lowVec m x, radialHole e (mode_radius r • ↑ω)⟫ • lowVec (↑m.natAbs) x⟫ = ?m.296 x
      have row := h.orb_eq (m := m.natAbs) (x := x) (by grind [h.reach])
      --> row : rowOf x ∈ range (mode_width f m.natAbs) ∧ rowVec m.natAbs (rowOf x) = lowVec (↑m.natAbs) x
      rw [inner_smul_right, coeff x hx, ← row.2, coeffs.flip row.1, mul_comm, ← mul_assoc],
    ← sum_mul, norm_mul, Complex.norm_conj, norm_cis, mul_one, order, Complex.sq_norm]
  --> ⊢ Complex.normSq (∑ i ∈ labels (L - m.natAbs), ↑(mode_coeff f (first + j) (rowOf i)) * (starRingEnd ℂ) (ofParts e fun x => mode_ring_spot r x (m.natAbs + i.fst) i.snd * T m.natAbs i.fst)) / 1 (first + j) = ∑ part ∈ range 2, (∑ k ∈ range (L - m.natAbs), overSpot r L part m.natAbs k (mode_coeff f (first + j)) * T m.natAbs k) ^ 2
  obtain σ | σ := neg_one_pow_eq_or ℝ e <;>
    simp [Complex.normSq_apply, sq, sum_range_succ _ 1, labels, sum_sigma, overSpot, ofParts, σ,
      sum_mul (s := range (_ / 2)), mul_assoc, rowOf, mode_place]

/-- The checker bounds the square of one part of such a share, from words. -/
theorem share_le {x y : ℕ → ℕ} {c : ℕ → ℝ} {m part : ℕ} (short : mode_levels f ≤ 200)
    (lt : part < 2) (words : ∀ i ∈ range (mode_width f m), IsSigned (x i) (c i) 1026)
    (tilts : ∀ k ∈ range (L - m), y k = sea_wide 5 (T m k)) :
    letI wave (k) := sea_dot
      (∑ n ∈ range ((L - m + 1 - k) / 2),
        sea_term (x (mode_place k n)) (sea_wide 5 (mode_ring_spot r part (m + k) n)))
      (∑ n ∈ range ((L - m + 1 - k) / 2), x (mode_place k n))
    (∑ k ∈ range (L - m), overSpot r L part m k c * T m k) ^ 2 ≤
      sea_square 0x8000000
          (sea_dot (∑ k ∈ range (L - m), sea_term (wave k) (y k)) (∑ k ∈ range (L - m), wave k)) /
        (2 ^ 58 / 0x8000000) ^ 2 := by
  obtain ⟨_, _⟩ := h.reach
  --> left✝ : L ≤ mode_reach r;  right✝ : L ≤ mode_levels f
  simp +contextual only [tilts]
  refine (isSigned_short (by omega) fun k hk => ⟨isSigned_short (e := 1026) (by omega) fun n hn =>
    ⟨words _ (h.orb_eq (x := ⟨k, n⟩) (by grind)).1, ?_⟩, ?_⟩).sq_le (n := 0x8000000) (by norm_num)
  --> k : ℕ;  hk : k < L - m;  n : ℕ;  hn : n < (L - m + 1 - k) / 2
  --> ⊢ |mode_ring_spot r part (m + k) n| ≤ 1
  · have one := (single_le_sum (a := ⟨m + k, n⟩) (fun _ _ => by positivity) (by grind)).trans_eq
      (norm_lowProj_radialHole (e := 0) (L := L) (mode_radius_pos r) ω).symm
    --> one : mode_spot (mode_radius r) 0 ⟨m + k, n⟩.fst ⟨m + k, n⟩.snd ^ 2 + mode_spot (mode_radius r) 1 ⟨m + k, n⟩.fst ⟨m + k, n⟩.snd ^ 2 ≤ ‖(lowProj L) (radialHole 0 (mode_radius r • ↑ω))‖ ^ 2
    grw [(isStarProjection_lowProj L).norm_apply_le, h.norm_radialHole_le] at one
    --> one : mode_spot (mode_radius r) 0 ⟨m + k, n⟩.fst ⟨m + k, n⟩.snd ^ 2 + mode_spot (mode_radius r) 1 ⟨m + k, n⟩.fst ⟨m + k, n⟩.snd ^ 2 ≤ 1 ^ 2
    rw [mode_ring_spot, ite_eq_left (by omega), ← sq_le_one_iff_abs_le_one]
    --> ⊢ mode_spot (mode_radius r) part (m + k) n ^ 2 ≤ 1
    interval_cases part <;> nlinarith only [one]
  --> k : ℕ;  hk : k < L - m  ⊢ |T m k| ≤ 1
  · grw [h.tilt m k hk, abs_div, abs_mul, abs_harmonic_le le_self_add (exists_direction ω).1,
      abs_neg_one_pow, one_mul, abs_of_nonneg (sqrt_nonneg _), div_self_le_one]

/-- **The tail at a corner.** For the low part of the radial hole, `form` bounds the square of what
all modes leave, and `later` bounds the shares from band `b` on. -/
theorem norm_le {χ : ℕ → Orbital} {form later : ℝ} (exact : AreExact f χ) (rest : IsRest f N)
    (hb : b ≤ mode_bands f) (norm : ‖projBeyond χ (2 * mode_cut b) * familyOp f‖ ≤ mode_norm f b) :
    letI v := radialHole e (mode_radius r • ω)
    restForm f L N v = form →
    rss (Ico (2 * mode_cut b) (2 * mode_count f)) (⟪placeVec f roleHole ·, lowProj L v⟫) ≤ later →
    ‖(projBeyond χ (2 * mode_cut b) * familyOp f) v‖ ≤
      √(form + (later + mode_slip f) ^ 2) +
        (if L < mode_levels f then mode_norm f b else mode_high f) *
          √(1 - ∑ l ∈ range L, ∑ n ∈ range ((L + 1 - l) / 2),
            (mode_ring_spot r 0 l n ^ 2 + mode_ring_spot r 1 l n ^ 2)) := by
  rintro rfl shares
  --> shares : (rss (Ico (2 * mode_cut b) (2 * mode_count f)) fun x => ⟪placeVec f 0 x, (lowProj L) (radialHole e (mode_radius r • ↑ω))⟫) ≤ later
  --> ⊢ … ≤ √(restForm f L N (radialHole e (mode_radius r • ↑ω)) + (later + mode_slip f) ^ 2) + …
  have proj := isStarProjection_lowProj L
  --> proj : IsStarProjection (lowProj L)
  have unit := h.norm_radialHole_le (e := e) (mode_radius r • ω)
  --> unit : ‖radialHole e (mode_radius r • ↑ω)‖ ≤ 1
  set v := radialHole e (mode_radius r • ω)
  --> ⊢ ‖… v‖ ≤ √(restForm f L N v + (later + mode_slip f) ^ 2) + …
  trans ‖projBeyond χ (2 * mode_cut b) (familyOp f (lowProj L v))‖ +
    (if L < mode_levels f then mode_norm f b else mode_high f) * ‖v - lowProj L v‖
  --> ⊢ … ≤ ‖(projBeyond χ (2 * mode_cut b)) ((familyOp f) ((lowProj L) v))‖ + … * ‖v - (lowProj L) v‖
  · split_ifs with lt
    --> lt : L < mode_levels f  ⊢ … ≤ … + mode_norm f b * ‖v - (lowProj L) v‖
    · grw [← ContinuousLinearMap.le_of_opNorm_le _ norm, ← norm_add_le]; /-> ⊢ … ≤ ‖… + (projBeyond χ (2 * mode_cut b) * familyOp f) (v - (lowProj L) v)‖ -/ simp
    --> lt : ¬L < mode_levels f  ⊢ … ≤ … + mode_high f * ‖v - (lowProj L) v‖
    · rw [h.reach.2.eq_of_not_lt lt, mul_apply_eq_comp]; /-> ⊢ ‖(projBeyond χ (2 * mode_cut b)) ((familyOp f) v)‖ ≤ ‖(projBeyond χ (2 * mode_cut b)) ((familyOp f) ((lowProj (mode_levels f)) v))‖ + mode_high f * ‖v - (lowProj (mode_levels f)) v‖ -/ exact exact.norm_le_low _ v
  --> ⊢ ‖(projBeyond χ (2 * mode_cut b)) ((familyOp f) ((lowProj L) v))‖ + … * ‖v - (lowProj L) v‖ ≤ √(restForm f L N v + (later + mode_slip f) ^ 2) + (if L < mode_levels f then mode_norm f b else mode_high f) * …
  gcongr ?_ + _ * ?_
  --> ⊢ ‖(projBeyond χ (2 * mode_cut b)) ((familyOp f) ((lowProj L) v))‖ ≤ √(restForm f L N v + (later + mode_slip f) ^ 2)
  · obtain ⟨y, small, near⟩ := exact.exists_slips (2 * mode_cut b) (lowProj L v)
    --> y : ℕ → ℂ;  small : rss (Ico (2 * mode_cut b) (2 * mode_count f)) y ≤ mode_slip f * ‖(lowProj L) v‖
    --> near : ∀ (i : ℕ), ‖⟪χ i, (familyOp f) ((lowProj L) v)⟫‖ ≤ ‖⟪placeVec f 0 i, (lowProj L) v⟫‖ + ‖y i‖
    have := exact.columnsLe_slip.1
    --> this : 0 ≤ mode_slip f
    grw [proj.norm_apply_le, unit, mul_one] at small
    --> small : rss (Ico (2 * mode_cut b) (2 * mode_count f)) y ≤ mode_slip f
    exact le_sqrt_of_sq_le ((exact.norm_tail_sq hb _).trans_le
      (add_le_add (exact.low_rest rest h.reach.2 v)
        (pow_le_pow_left₀ rss_nonneg (rss_le_add shares small fun i _ => near i) 2)))
  --> ⊢ 0 ≤ if L < mode_levels f then mode_norm f b else mode_high f
  · exact ite_nonneg ((norm_nonneg _).trans norm) ((norm_nonneg _).trans h.high)
  -- The coefficients of the low part also tell us how much is missing.
  --> ⊢ ‖v - (lowProj L) v‖ ≤ …
  apply le_sqrt_of_sq_le
  --> ⊢ ‖v - (lowProj L) v‖ ^ 2 ≤ 1 - …
  grw [proj.norm_sub_sq, unit, one_pow, norm_lowProj_radialHole (mode_radius_pos r),
    labels, sum_sigma]
  --> ⊢ 1 - ∑ a ∈ range L, ∑ s ∈ range ((L + 1 - a) / 2), (mode_spot (mode_radius r) 0 ⟨a, s⟩.fst ⟨a, s⟩.snd ^ 2 + mode_spot (mode_radius r) 1 ⟨a, s⟩.fst ⟨a, s⟩.snd ^ 2) ≤ …
  gcongr _ - ∑ l ∈ _, ∑ n ∈ _, ?_ with l hl n hn
  --> l : ℕ;  hl : l ∈ range L;  n : ℕ;  hn : n ∈ range ((L + 1 - l) / 2)
  --> ⊢ mode_ring_spot r 0 l n ^ 2 + mode_ring_spot r 1 l n ^ 2 ≤ mode_spot (mode_radius r) 0 ⟨l, n⟩.fst ⟨l, n⟩.snd ^ 2 + mode_spot (mode_radius r) 1 ⟨l, n⟩.fst ⟨l, n⟩.snd ^ 2
  simp [mode_ring_spot, show l + 2 * n < mode_reach r by grind [h.reach]]

end IsCorner

end Jellium.Sharp.Modes

end

end Jellium.Upper.Sharp.Modes.Corner

section Jellium.Upper.Sharp.Modes.Main

/-!
# The modes of all families

We read the scope of `Rests.py`, and collect all that the nodes need.

The main statement is `ModeChecks.hasModes`.
-/

open Real Finset Numerics Jellium.Math Jellium.Kick Jellium.Dipoles Jellium.Sharp.Sea
open scoped Shortcuts ComplexInnerProductSpace

noncomputable section

namespace Jellium.Sharp.Modes

/-- All that the checker confirms about the modes, beyond the solver's tables. -/
structure ModeChecks : Prop where
  shells : mode_shells ≤ shell_count
  families : ∀ f < mode_families, mode_count f ≤ 1000 ∧ mode_levels f ≤ sea_most_levels ∧
    (∀ role < 6, mode_is_role f role = 1) ∧ ∀ j < mode_count f, mode_is_mode f j = 1
  tasks : TaskChecks
  confined : ∀ f < mode_families, IsConfined f
  jobs : ∀ f < mode_families, mode_has_jobs f = 1
  words : ∀ f < mode_families, ∀ role < 6, ∀ j < mode_rank f role, HasWords f role j
  norms : ∀ f < mode_families, NormChecks f
  guests : GuestChecks
  rests : mode_rests_hold mode_families = 1
  extras : ∀ f < mode_families, ∀ guest < mode_shells, ∀ b < mode_bands f + 1,
    mode_norm f b * mode_guest_error guest ≤ mode_extra f guest b / 0x100000000

variable {f : ℕ} {χ : ℕ → Orbital}

/-- **The scope of a family** forms the matrices of its rest, and tests them against its claims and
at all corners. -/
theorem AreExact.of_scope (h : AreExact f χ) (guests : GuestChecks) (norms : NormChecks f)
    (hf : f < mode_families) (scope : mode_rest_holds f = 1) :
    ∃ N, (∀ c < mode_bands f + 2, HasRoom f c N) ∧
      ∀ b ≤ mode_bands f,
        letI T := projBeyond χ (2 * mode_cut b) * familyOp f
        ‖T‖ ≤ mode_norm f b → FitsCorners f b T := by
  unfold mode_rest_holds at scope
  extract_lets -underBinder levels count _ _ block member _ _ _ _ _ entry toeplitz blur hole half
    mass partner _ dyads blurs dyadsBlur undone halved _ tile harmless mass' lower unit whole rest
    _ _ _ _ image gram _ farthest tilt _ circle at scope
  --> levels count : ℕ;  block : ℕ → ℕ;  member : ℕ → ℕ → ℕ;  line✝ : ℕ → ℕ → ℝ;  ray✝ : ℕ → ℕ → ℕ → ℝ
  --> ray_word✝ entry : ℕ → ℕ → ℕ → ℕ;  toeplitz : ℕ → ℕ → ℕ;  blur : ℝ;  hole : ℕ → ℕ → ℝ
  --> half : ℕ → ℕ → ℕ;  mass : ℕ → ℕ;  partner partner_mass✝ : ℕ → ℕ → ℕ → ℕ;  dyads : ℕ → ℕ → ℕ → ℕ → ℕ
  --> blurs : ℕ → ℕ → ℝ;  dyadsBlur : ℕ → ℕ → ℕ → ℝ;  undone halved terms✝ tile harmless : ℕ → ℕ → ℕ
  --> mass' : ℕ → ℕ;  lower : ℕ → ℕ → ℕ;  unit : ℝ;  whole rest : ℕ → ℕ → ℕ → ℝ;  words_hold✝ : ℕ → ℕ
  --> coupling✝ : ℕ → ℕ → ℕ → ℝ;  order_holds✝ : ℕ → ℕ;  used✝ : ℕ → ℕ → ℕ;  image gram : ℕ → ℕ → ℕ → ℝ
  --> claim_holds✝ : ℕ → ℕ;  farthest : ℕ;  tilt : ℕ → ℕ → ℕ → ℝ;  tilt_word✝ : ℕ → ℕ → ℕ → ℕ
  --> circle : ℕ → ℕ
  obtain ⟨short, waves, rays, halves, orders, claims, circles⟩ := holds_iff.1 scope
  --> short : levels ≤ 200;  waves : ∀ l < 2 * levels, l < 2 * waves✝ ∨ sea_terms t✝ 0 l = 0
  --> rays : ∀ n < levels, ∀ o < levels, ∀ h < waves✝, |ray✝ n o h / 2| ≤ 1
  --> halves : ∀ j < count, ∀ i < mode_width f (mode_order f j), |hole j i| ≤ 2 ∧ ↑(half j i) = ↑(2 ^ 54) * (hole j i + 2)
  --> orders : ∀ m < levels, words_hold✝ m = 1 ∧ order_holds✝ m = 1
  --> claims : ∀ c < mode_bands f + 2, claim_holds✝ c = 1
  --> circles : ∀ r < mode_rings f + 1, circle (mode_rings f - r) = 1
  replace halves {m j} (hj : j ∈ members f m) (i) (hi : i ∈ range (mode_width f m)) :=
    isWide_exact (halves j (mem_members.1 hj).1 i ((mem_members.1 hj).2 ▸ mem_range.1 hi))
  --> halves : ∀ {m j : ℕ}, j ∈ members f m → ∀ i ∈ range (mode_width f m), IsWide (half j i) (hole j i / 2) 0
  have holes {m} (j) (hj : j ∈ members f m) (i hi) : IsSigned (partner 0 j i) (hole j i) 1026 :=
    ((halves hj i hi).multiple 2).mono (by ring) (by norm_num)
  -- The checker's matrix `rest` bounds what the modes leave.
  have N : IsRest f rest := by
    refine ⟨h.2, fun m i k => by simp only [rest, whole, max_comm, min_comm, eq_comm],
      fun m hm z => ?_⟩
    --> m : ℕ;  hm : m < mode_levels f;  z : Orbital
    --> ⊢ (lowPart f m) z = z → ‖(familyOp f) z - (guess f m) z‖ ^ 2 ≤ ⟪z, (matrixOp f m (rest m)) z⟫.re
    obtain ⟨columns, gaunts⟩ := holds_iff.1 (orders m hm).1
    --> columns : ∀ i < mode_width f m, (fun i => have c := mode_columns f m + i; if (∀ k < mode_width f m, undone c k ≤ 576460752303423488) ∧ blur + dyadsBlur 1 m i + 2 ≤ mode_haze f ∧ dyadsBlur 0 m i + (↑(mass' c) / ↑(2 ^ 47) + 8 * ↑(mode_width f m) + 256 * ↑(levels - m) + 2) + 3 ≤ mode_haze f then 1 else 0) i = 1
    --> gaunts : ∀ x < levels - m, ∀ y < levels - m, ∀ h < waves✝, |sea_gaunt (sea_triple m (m + x) (m + y)) h / 4| ≤ 1
    replace columns (i) (hi : i ∈ range _) := holds_iff.1 (columns i (mem_range.1 hi))
    --> columns : ∀ i ∈ range (mode_width f m), (∀ k < mode_width f m, undone (mode_columns f m + i) k ≤ 576460752303423488) ∧ … ∧ dyadsBlur 0 m i + (↑(mass' (mode_columns f m + i)) / ↑(2 ^ 47) + 8 * ↑(mode_width f m) + 256 * ↑(levels - m) + 2) + 3 ≤ mode_haze f
    obtain ⟨a, T, words⟩ : ∃ a, HasMatrix f m (kickOp f) a ∧
        ∀ i ∈ range (mode_width f m), ∀ k ∈ range (mode_width f m),
          IsSigned (toeplitz (mode_columns f m + i) k) (a i k) blur := by
      refine ⟨_, h.matrix_one.add (h.matrix_field (h.tabled.fields tabWholeKick) waves),
        fun i hi k hk => ?_⟩
      --> i : ℕ;  hi : i ∈ range (mode_width f m);  k : ℕ;  hk : k ∈ range (mode_width f m)
      --> ⊢ IsSigned (toeplitz (mode_columns f m + i) k) ((if i = k then 1 else 0) + (-1) ^ (labelOf m k).fst * elements (mode_kick f) waves✝ m (labelOf m k) (labelOf m i)) blur
      simp only [toeplitz, block, block_eq hi, mem_range.1 hk, Nat.add_sub_cancel_left]
      --> ⊢ IsSigned (if True then sea_plus (if i = k then 2 ^ 58 else 0) (entry m i k) else 0) … blur
      exact isSigned_element (h.mem_rows hk) (h.mem_rows hi) rays i k gaunts
    -- The two sums over the modes.
    have sums (e) {b : ℕ → ℕ → ℝ} {i k} (hi : i ∈ range (mode_width f m))
        (each : ∀ j ∈ members f m, IsSigned (partner e j k) (b j k) (blurs e j)) :
        IsSigned (dyads e m i k) _ (dyadsBlur e m i) :=
      isSigned_exact (fun p hp => each _ (member_mem hp)) fun p hp => halves (member_mem hp) i hi
    --> sums : ∀ (e : ℕ) {b : ℕ → ℕ → ℝ} {i k : ℕ}, i ∈ range (mode_width f m) → (∀ j ∈ members f m, IsSigned (partner e j k) (b j k) (blurs e j)) → IsSigned (dyads e m i k) (∑ k_1 ∈ range (mode_before f m count), b (member m k_1) k * hole (member m k_1) i) (dyadsBlur e m i)
    refine h.le_form (B := (undone <| mode_columns f m + ·)) (C := (lower <| mode_columns f m + ·))
      (T.flip.add (h.matrix_members fun j hj => h.coeffs_apply T (h.coeffs_hole hj)))
      (h.matrix_members fun _ => h.coeffs_hole) fun i hi k hk => ⟨?_, fun le => ?_⟩
    --> i : ℕ;  hi : i ∈ range (mode_width f m);  k : ℕ;  hk : k ∈ range (mode_width f m)
    --> ⊢ IsSigned (undone (mode_columns f m + i) k) (a k i + ∑ p ∈ range (mode_before f m (mode_count f)), (∑ p_1 ∈ range (mode_width f m), a k p_1 * mode_coeff f (mode_member f m p) p_1) * mode_coeff f (mode_member f m p) i) (mode_haze f)
    · simp only [undone, block, block_eq hi, mem_range.1 hk, Nat.add_sub_cancel_left]
      --> ⊢ IsSigned (if True then sea_plus (toeplitz (mode_columns f m + k) i) (dyads 1 m i k) else 0) … (mode_haze f)
      refine ((words k hk i hi).plus
        (sums 1 (b := fun j k => ∑ p ∈ _, a k p * hole j p) hi fun j hj => ?_)).mono rfl
        (columns i hi).2.1
      --> j : ℕ;  hj : j ∈ members f m
      --> ⊢ IsSigned (partner 1 j k) (∑ p ∈ range (mode_width f m), a k p * hole j p) (blurs 1 j)
      simp only [partner, blurs, mass, block, mem_members.1 hj, block_eq hk, mem_range.1 hk]
      --> ⊢ IsSigned (if 1 = 0 then sea_multiple 2 (half j k) else if True then sea_dot (2 * ∑ x ∈ range (mode_width f m), sea_term (toeplitz (mode_columns f m + k) x) (half j x)) (2 * ∑ x ∈ range (mode_width f m), toeplitz (mode_columns f m + k) x) else 0) … (if 1 = 0 then 1026 else ∑ x ∈ range (mode_width f m), (blur * |hole j x| + 8) + 2)
      exact isSigned_exact (words k hk) (halves hj)
    --> i : ℕ;  hi : i ∈ range (mode_width f m);  k : ℕ;  hk : k ∈ range (mode_width f m);  le : k ≤ i
    --> ⊢ IsSigned (lower (mode_columns f m + i) k) (∑ p ∈ range (mode_before f m (mode_count f)), mode_coeff f (mode_member f m p) k * mode_coeff f (mode_member f m p) i - ∑ p ∈ range (mode_width f m), sea_integer (undone (mode_columns f m + k) p) / 2 ^ 58 * (sea_integer (undone (mode_columns f m + i) p) / 2 ^ 58)) (mode_haze f)
    · have small := (columns i hi).2.2
      --> small : dyadsBlur 0 m i + (↑(mass' (mode_columns f m + i)) / ↑(2 ^ 47) + 8 * ↑(mode_width f m) + 256 * ↑(levels - m) + 2) + 3 ≤ mode_haze f
      simp only [lower, mass', harmless, tile, block, block_eq hi, block_eq hk, le,
        Nat.add_sub_cancel_left] at small ⊢
      --> small : dyadsBlur 0 m i + (↑(∑ x ∈ range (levels - m), ∑ x_1 ∈ range (terms✝ (levels - m) x), undone (mode_columns f m + i) (mode_place x x_1)) / ↑(2 ^ 47) + 8 * ↑(mode_width f m) + 256 * ↑(levels - m) + 2) + 3 ≤ mode_haze f
      --> ⊢ (long)
      exact ((sums 0 hi (holes · · k hk)).minus (isSigned_columns (columns k hk).1)).mono rfl small
  -- Schur's test gives its norm, and Gershgorin's test gives the claims.
  have peak (m hm) := N.form_le norms.1 (holds_iff.1 (orders m hm).2)
  --> peak : ∀ m < levels, ∀ (v : Orbital), ⟪v, (matrixOp f m (rest m)) v⟫.re ≤ mode_peak f * ‖v‖ ^ 2
  refine ⟨rest, fun c hc =>
      norms.hasRoom (G := gram) N hc peak (fun m j hj k hk p hp => ?_) (holds_iff.1 (claims c hc)),
    fun b hb norm r hr a ha ω height e x hx y hy => ?_⟩
  -- The holes of the modes, and their images.
  --> c : ℕ;  hc : c < mode_bands f + 2;  m j : ℕ;  hj : j ∈ members f m;  k : ℕ;  hk : k ∈ members f m
  --> p : ℕ;  hp : p < 3
  --> ⊢ ↑(gram p j k) = ⟪(fun p j => (matrixOp f m (rest m) ^ p) ((lowPart f m) (slotVec f 0 j))) (p / 2) j, (fun p j => (matrixOp f m (rest m) ^ p) ((lowPart f m) (slotVec f 0 j))) (p - p / 2) k⟫
  · have images {j} (hj : j ∈ members f m) (p) (lt : p < 2 := by omega) :
        letI v := (matrixOp f m (rest m) ^ p) (lowPart f m (slotVec f roleHole j))
        lowPart f m v = v ∧ HasCoeffs f m v (image p j) := by
      obtain ⟨R, -, rfl⟩ := And.intro (h.coeffs_hole hj) (mem_members.1 hj)
      --> hj✝ : j✝ ∈ members f (mode_order f j);  hk : k ∈ members f (mode_order f j)
      --> hj : j ∈ members f (mode_order f j)
      --> R : HasCoeffs f (mode_order f j) (slotVec f 0 j) (mode_coeff f j)
      --> ⊢ (lowPart f (mode_order f j)) ((matrixOp f (mode_order f j) (rest (mode_order f j)) ^ p) ((lowPart f (mode_order f j)) (slotVec f 0 j))) = (matrixOp f (mode_order f j) (rest (mode_order f j)) ^ p) ((lowPart f (mode_order f j)) (slotVec f 0 j)) ∧ HasCoeffs f (mode_order f j) ((matrixOp f (mode_order f j) (rest (mode_order f j)) ^ p) ((lowPart f (mode_order f j)) (slotVec f 0 j))) (image p j)
      interval_cases p
      --> lt : 0 < 2
      --> ⊢ (lowPart f (mode_order f j)) ((… ^ 0) …) = (… ^ 0) … ∧ HasCoeffs f (mode_order f j) ((… ^ 0) …) (image 0 j)
      · exact ⟨(isStarProjection_orderProj ..).apply_apply _, h.coeffs_low R⟩
      --> lt : 1 < 2
      --> ⊢ (lowPart f (mode_order f j)) ((… ^ 1) …) = (… ^ 1) … ∧ HasCoeffs f (mode_order f j) ((… ^ 1) …) (image 1 j)
      rw [pow_one]
      --> ⊢ (lowPart f (mode_order f j)) ((matrixOp f (mode_order f j) (rest (mode_order f j))) …) = (matrixOp f (mode_order f j) (rest (mode_order f j))) … ∧ HasCoeffs f (mode_order f j) ((matrixOp f (mode_order f j) (rest (mode_order f j))) …) (image 1 j)
      refine ⟨h.lowPart_matrixOp,
        star_matrixOp (N.symm _) ▸ (h.coeffs_apply (h.hasMatrix _) R).congr fun k hk => ?_⟩
      --> hk✝ : k✝ ∈ members f (mode_order f j);  hk : k < mode_width f (mode_order f j)
      --> ⊢ ∑ p ∈ range (mode_width f (mode_order f j)), rest (mode_order f j) k p * mode_coeff f j p = image 1 j k
      simp only [image, hk, rest, mul_assoc, ← mul_sum, h.sum_mul_coeff _ rfl]
      rfl
    beta_reduce
    --> ⊢ ↑(gram p j k) = ⟪(matrixOp f m (rest m) ^ (p / 2)) ((lowPart f m) (slotVec f 0 j)), (matrixOp f m (rest m) ^ (p - p / 2)) ((lowPart f m) (slotVec f 0 k))⟫
    rw [← (images hk (p - p / 2)).1, h.inner_low (images hj (p / 2)).2 (images hk (p - p / 2)).2]
    --> ⊢ ↑(gram p j k) = ↑(∑ p_1 ∈ range (mode_width f m), image (p / 2) j p_1 * image (p - p / 2) k p_1)
    simp only [gram, mem_members.1 hj, mem_members.1 hk, ite_true]
  -- The sums over the terms on a circle, and over the degrees on a ray.
  --> b : ℕ;  hb : b ≤ mode_bands f;  norm : ‖projBeyond χ (2 * mode_cut b) * familyOp f‖ ≤ mode_norm f b
  --> r : ℕ;  hr : r ≤ mode_rings f;  a : ℕ;  ha : a ≤ mode_sectors f;  ω : Dir
  --> height : (↑ω).ofLp 2 = cos (π * ↑a / ↑(mode_sectors f));  e x : ℕ;  hx : x < 2;  y : ℕ;  hy : y < 2
  --> ⊢ ‖… (radialHole e (mode_radius (mode_edge f r) • ↑ω))‖ + mode_norm f b * mode_bend f (r - x) ≤ ↑(mode_cell f b (r - x) (a - y)) / 4194304
  replace circles := circles (mode_rings f - r) (by omega)
  --> circles : circle (mode_rings f - (mode_rings f - r)) = 1
  rw [Nat.sub_sub_self hr] at circles
  --> circles : circle r = 1
  obtain ⟨a, ha, y, hy, same, tilts⟩ := exists_ray (guests.rings f hf 0 (by omega)).1 ha hy e
  --> ha✝ : a✝ ≤ mode_sectors f;  height : (↑ω).ofLp 2 = cos (π * ↑a✝ / ↑(mode_sectors f));  hy✝ : y✝ < 2
  --> same : ∀ (b i : ℕ), mode_cell f b i (a - y) = mode_cell f b i (a✝ - y✝)
  --> tilts : ∀ (m k : ℕ), mode_tilt f a m (m + k) = (-1) ^ (e * k) * mode_tilt f a✝ m (m + k)
  --> ⊢ … ≤ ↑(mode_cell f b (r - x) (a✝ - y✝)) / 4194304
  have cell := holds_iff.1 (holds_iff.1 (holds_iff.1 circles a (by omega)) b (by omega)) x hx y hy
  have corner : IsCorner f _ (min (mode_reach (mode_edge f r)) farthest) e (tilt a) ω :=
    ⟨h.2, guests, ⟨min_le_left .., by omega⟩, fun m k lt =>
      (ite_eq_left (by omega)).trans (by rw [tilts, height, mul_div_assoc]; /-> m k : ℕ;  lt : k < min (mode_reach (mode_edge f r)) farthest - m  ⊢ (-1) ^ (e * k) * mode_tilt f a✝ m (m + k) = (-1) ^ (e * k) * (sea_harmonic m (m + k) (cos (π * ↑a✝ / ↑(mode_sectors f))) / √(2 * ↑(m + k) + 1)) -/ rfl)⟩
  --> corner : IsCorner f (mode_edge f r) (min (mode_reach (mode_edge f r)) farthest) e (tilt a) ω
  simp only [← le_div_iff₀ (by positivity : (0 : ℝ) < 0x400000), ← add_assoc, same] at cell
  refine add_le_of_add_le_right cell ?_
  refine corner.norm_le h N hb norm (corner.restForm_eq N.symm)
    ((corner.rss_eq _).trans_le (sqrt_le_sqrt ?_))
  simp only [Nat.cast_sum, Nat.cast_mul, sum_div, mul_div_assoc]
  gcongr with j hj part hp
  --> j : ℕ;  hj : j ∈ range (mode_count f - mode_cut b);  part : ℕ;  hp : part ∈ range 2  ⊢ (long)
  exact (corner.share_le short (mem_range.1 hp)
    (holes _ (mem_members.2 ⟨Nat.add_lt_of_lt_sub' (mem_range.1 hj), rfl⟩))
    fun k hk => ite_eq_left (by have := mem_range.1 hk; omega)).trans_eq (congrArg _ (by norm_num))

namespace ModeChecks

variable (h : ModeChecks) (sea : SeaChecks) (hf : f < mode_families)
include h sea hf

theorem isFamily : IsFamily f := by
  obtain ⟨count, levels, roles, modes⟩ := h.families f hf
  --> count : mode_count f ≤ 1000;  levels : mode_levels f ≤ sea_most_levels
  --> roles : ∀ role < 6, mode_is_role f role = 1;  modes : ∀ j < mode_count f, mode_is_mode f j = 1
  refine ⟨h.tasks, sea, by grind [h.shells, mode_families], count, levels, roles, fun j hj => ?_,
    h.jobs f hf⟩
  --> j : ℕ;  hj : j < mode_count f  ⊢ IsMode f j
  obtain ⟨a, b, c, d, e⟩ := holds_iff.1 (modes j hj)
  --> a : mode_order f j < mode_levels f
  --> b : ∀ slot < 2, sea_order ((fun slot => mode_table f slot j) slot) = mode_order f j ∧ sea_first_panel ((fun slot => mode_table f slot j) slot) = 0
  --> c : sea_sheets ((fun slot => mode_table f slot j) 0) ≤ 1
  --> d : sea_sheet_square ((fun slot => mode_table f slot j) 1) 0 = 0
  --> e : ∀ k < mode_count f, |mode_overlap f j k - ↑(if j = k then 1 else 0)| ≤ 1e-11
  exact ⟨a, b, c, d, by simpa using e⟩

/-- **Each family has modes**, which its numbers describe. -/
theorem hasModes : ∃ χ, HasModes f χ := by
  obtain ⟨χ, exact⟩ := (h.isFamily sea hf).exists_exact
  --> χ : ℕ → Orbital;  exact : AreExact f χ
  obtain ⟨N, rooms, corners⟩ := exact.of_scope h.guests (h.norms f hf) hf
    (holds_of_recursion mode_rest_holds mode_rests_hold.eq_def h.rests hf)
  --> N : ℕ → ℕ → ℕ → ℝ;  rooms : ∀ c < mode_bands f + 2, HasRoom f c N
  --> corners : ∀ b ≤ mode_bands f, ‖projBeyond χ (2 * mode_cut b) * familyOp f‖ ≤ mode_norm f b → FitsCorners f b (projBeyond χ (2 * mode_cut b) * familyOp f)
  have pos (c hc j) (hj : j ≤ mode_count f) := ((h.norms f hf).2.2 c hc).2 j (by omega)
  --> pos : ∀ c < mode_bands f + 2, ∀ j ≤ mode_count f, 0 < mode_claim f c j
  have norm (b) (hb : b ≤ mode_bands f) :=
    exact.norm_le hb (rooms _ (by omega)) (pos (b + 1) (by omega) _ le_rfl)
  --> norm : ∀ b ≤ mode_bands f, ‖projBeyond χ (2 * mode_cut b) * familyOp f‖ ≤ mode_norm f b
  have holes {a} (lt : a < mode_shells) :=
    (sea.hasHoles (lt.trans_le h.shells) (sea.holes a (lt.trans_le h.shells))).1
  --> holes : ∀ {a : ℕ}, a < mode_shells → HasHoles a
  exact ⟨χ, { exact with
    near role lt _ := exact.near lt (h.words f hf role lt)
    inside := exact.heft_kick (h.confined f hf)
    strong := pos 0 (by omega)
    bessel := range_eq_Ico _ ▸ exact.bessel (rooms 0 (by omega))
    tail b hb guest lt := by
      --> b : ℕ;  hb : b ≤ mode_bands f;  guest : ℕ;  lt : guest < mode_shells
      --> ⊢ ∀ (g : RigidMotion) (radius angle : ℕ → ℕ), (∀ s < mode_beads guest, LiesAt (g (onAxis (mode_height guest s))) (radius s) (angle s)) → ‖(projBeyond χ (2 * mode_cut b)) ((familyOp f) ((transport g) (bar (hole guest 1))))‖ ≤ ↑(mode_extra f guest b + ∑ s ∈ range (mode_beads guest), mode_tail f b guest s (radius s) (angle s)) / 2 ^ 32
      simpa only [mul_apply_eq_comp] using h.guests.tail_le hf (norm b hb)
        (corners b hb (norm b hb)) lt (holes lt) (h.extras f hf guest lt b (by omega)) }⟩

end ModeChecks

end Jellium.Sharp.Modes

end

end Jellium.Upper.Sharp.Modes.Main

/-!
----------------------------------------------------------------------------------------------------
# Chapter 18. Dipoles that are close

There the modes give the higher orders, as far as they are worth their time.

* `HigherOrder.Shelf`: Tables of items with different sizes
* `HigherOrder.Word`: Sums of products of complex words
* `HigherOrder.Lists`: Lists of functions, and their spectra
* `HigherOrder.SourceWaves`: Functions of one wave number
* `HigherOrder.Comb`: The overlap of two functions of the basis, by Gauss's rule
* `HigherOrder.Area`: Several numbers in one
* `HigherOrder.Stencil`: Interpolating a plane wave
* `HigherOrder.Mesh`: Interpolating Bessel functions and harmonics
* `HigherOrder.Bank`: The overlaps of two bands, as sums over nodes
* `HigherOrder.Frame`: How much a band can receive at one wave number
* `HigherOrder.Receiver`: The stored spectra of the receivers
* `HigherOrder.Fit`: Replacing a function by spherical pulses
* `HigherOrder.Place`: Where one dipole sees a point of the other
* `HigherOrder.Polar`: Polar coordinates in fixed point
* `HigherOrder.Plate`: Plates
* `HigherOrder.Lookup`: Looking up a source in a plate
* `HigherOrder.Beam`: The overlaps of a band with a function
* `HigherOrder.Family`: The functions that the banks stand for
* `HigherOrder.Recipe`: Recipes and their codes
* `HigherOrder.Row`: Vectors of which we know the first coordinates
* `HigherOrder.Call`: Following a recipe
* `HigherOrder.Coordinate`: The coordinates of a call, their norms and their errors
* `HigherOrder.Radius`: What the rows miss
* `HigherOrder.Relay`: Carrying a vector to the other dipole
* `HigherOrder.Scatter`: The wave that a kick scatters out of a hole
* `HigherOrder.Role`: The rows of an entry
* `HigherOrder.Entry`: The higher orders of an entry
* `HigherOrder.Trace`: The higher orders of a joint determinant
* `HigherOrder.Term`: The refiner
-/

section Jellium.Upper.Sharp.HigherOrder.Shelf

/-!
# Tables of items with different sizes

The checker's tables are rectangular. So we put such items on a *shelf*, one after another, and each
entry finds the item that it belongs to by bisection.

`Layout.py` lists the shelves. Item `i` starts at `node_start shelf i`, and has `node_size shelf i`
entries. The main statement is `owner_eq`.
-/

open Finset Numerics

namespace Jellium.Sharp.HigherOrder

variable {shelf i p x m n a b : ℕ}

/-- Entry `(a, b)` of a box with rows of length `n`. -/
theorem box_eq (hb : b < n) (a : ℕ) : (a * n + b) / n = a ∧ (a * n + b) % n = b :=
  (Nat.div_mod_unique hb.pos).2 ⟨by ring, hb⟩

theorem box_lt (ha : a < m) (hb : b < n) : a * n + b < m * n := by nlinarith

theorem start_step (shelf i : ℕ) :
    node_start shelf (i + 1) =
      node_start shelf i + if i < node_items shelf then node_size shelf i else 0 := by
  unfold node_start
  --> ⊢ (if shelf < 9 then node_short_start shelf (i + 1) else node_long_start (shelf - 9) (i + 1)) = (if shelf < 9 then node_short_start shelf i else node_long_start (shelf - 9) i) + …
  split <;> [rw [node_short_start]; rw [node_long_start, show 9 + (shelf - 9) = shelf by omega]] <;>
    simp [node_padded]

theorem start_succ (h : i < node_items shelf) :
    node_start shelf (i + 1) = node_start shelf i + node_size shelf i := by
  rw [start_step, ite_eq_left h]

theorem start_add (h : i + n ≤ node_items shelf) :
    node_start shelf (i + n) = node_start shelf i + ∑ k ∈ range n, node_size shelf (i + k) := by
  induction n with
  --> h : i + 0 ≤ node_items shelf
  --> ⊢ node_start shelf (i + 0) = node_start shelf i + ∑ k ∈ range 0, node_size shelf (i + k)
  | zero => simp
  --> ih : i + n ≤ node_items shelf → node_start shelf (i + n) = node_start shelf i + ∑ k ∈ range n, node_size shelf (i + k)
  --> h : i + (n + 1) ≤ node_items shelf
  --> ⊢ node_start shelf (i + (n + 1)) = node_start shelf i + ∑ k ∈ range (n + 1), node_size shelf (i + k)
  | succ n ih => rw [← add_assoc, start_succ (by omega), ih (by omega), sum_range_succ, add_assoc]

theorem start_mono (shelf : ℕ) : Monotone (node_start shelf) :=
  monotone_nat_of_le_succ fun i => by simp [start_step]

/-- Bisection never loses the item that holds a place. -/
theorem owner_eq_of_mem (lo : node_start shelf i ≤ p) (hi : p < node_start shelf (i + 1)) :
    node_owner shelf p = i := by
  have lt (k) : p < node_start shelf k ↔ i < k :=
    ⟨fun h => (start_mono shelf).reflect_lt (lo.trans_lt h), (hi.trans_le <| start_mono shelf ·)⟩
  have key (n a) : a ≤ i ∧ i < a + n → node_search n a shelf p = i := by
    fun_induction node_search n a shelf p <;> grind
  exact key _ _ (by grind [start_step])

theorem confirm_eq : node_confirm i shelf p = node_owner shelf p :=
  ite_eq_right_iff.2 fun h => (owner_eq_of_mem h.1 h.2).symm

variable (hi : i < node_items shelf) (hx : x < node_size shelf i)
include hi hx

/-- Each entry of item `i` finds that item. -/
theorem owner_eq : node_owner shelf (node_start shelf i + x) = i :=
  owner_eq_of_mem le_self_add (by rw [start_succ hi]; /-> ⊢ node_start shelf i + x < node_start shelf i + node_size shelf i -/ omega)

theorem place_lt : node_start shelf i + x < node_end shelf :=
  lt_of_lt_of_le (by rw [start_succ hi]; omega) (start_mono shelf (Nat.add_one_le_of_lt hi))

end Jellium.Sharp.HigherOrder

end Jellium.Upper.Sharp.HigherOrder.Shelf

section Jellium.Upper.Sharp.HigherOrder.Word

/-!
# Sums of products of complex words

We add up the real and imaginary parts almost exactly, and round once. The result may saturate, but
that only brings it closer to every small number.

These are the proofs for `Words.py`. `Total` describes a sum before it is rounded, and `Rounds`
describes the word afterwards. The main statements are `total_dot`, `Total.narrow`, `le_node_root`
and `patch_quotient`.
-/

open Finset Numerics Jellium.Math Jellium.Sharp.LeadingOrder Jellium.Sharp.Synth
open scoped ComplexConjugate

noncomputable section

namespace Jellium.Sharp.HigherOrder

/-- The real (0) or imaginary (1) part. -/
def reIm (p : ℕ) : ℂ →ₗ[ℝ] ℝ := if p = 0 then Complex.reLm else Complex.imLm

/-- The integer `total` is a sum of `count` terms, and stands for `t` in units of `2⁻⁴⁷`. Each term
has the offset 32, and an error of at most `ε` units. -/
def Total (count total : ℕ) (t : ℝ) (ε : ℝ := 2) : Prop :=
  |total - 2 ^ 52 * count - 2 ^ 47 * t| ≤ ε * count

/-- Neither lane of the word has saturated. -/
def Sound (x : ℕ) : Prop :=
  0 < light_re x ∧ light_re x < 0xFFFFFFFF ∧ 0 < light_im x ∧ light_im x < 0xFFFFFFFF

/-- The lane `a` stands for `t`, to within `δ` last bits, except that it can't be negative. -/
def Clips (a : ℕ) (t δ : ℝ) : Prop :=
  0 ≤ δ ∧ 2 ^ 29 * (t + 4) - δ ≤ a ∧ (a : ℝ) ≤ max 0 (2 ^ 29 * (t + 4) + δ)

/-- The word `x` is `z`, up to `δ` times its last bit, and up to saturation. So it is nearly as
close as `z` to any `w` that is well within its range, or to any `w` at all if it hasn't
saturated. -/
def Rounds (x : ℕ) (z : ℂ) (δ : ℝ) : Prop :=
  ∀ ⦃w : ℂ⦄, Sound x ∨ ‖w‖ ≤ 3.9 → ‖w - centre x‖ ≤ ‖w - z‖ + δ / 2 ^ 29

variable {p x y a b n k d : ℕ} {z : ℂ} {s t δ ε : ℝ}

@[simp] theorem reIm_zero : reIm 0 z = z.re := rfl

@[simp] theorem reIm_one : reIm 1 z = z.im := rfl

theorem abs_part_le (p : ℕ) (z : ℂ) : |reIm p z| ≤ ‖z‖ := by
  unfold reIm
  split
  exacts [z.abs_re_le_norm, z.abs_im_le_norm]

theorem norm_le_of_lanes (h : ∀ p < 2, |reIm p z| ≤ δ) : ‖z‖ ≤ 1.42 * δ :=
  norm_le_of_parts (h 0 two_pos) (h 1 one_lt_two)

theorem rss_reIm (z : ℂ) : rss (range 2) (reIm · z) = ‖z‖ := by
  simp [rss, sum_range_succ, Complex.norm_eq_sqrt_sq_add_sq]

theorem node_value_eq : node_value p x = reIm p (centre x) := by
  unfold node_value reIm
  --> ⊢ ↑(if p = 0 then light_re x else light_im x) / 536870912 - 4 = (if p = 0 then Complex.reLm else Complex.imLm) (centre x)
  split <;> norm_num [centre]

@[simp] theorem centre_zero : centre light_zero = 0 := by simpa using Disc.zero.le

theorem sound_of_le (h : ‖centre x‖ ≤ 3.9) : Sound x := by
  have re := abs_le.1 ((centre x).abs_re_le_norm.trans h)
  --> re : -3.9 ≤ (centre x).re ∧ (centre x).re ≤ 3.9
  have im := abs_le.1 ((centre x).abs_im_le_norm.trans h)
  --> im : -3.9 ≤ (centre x).im ∧ (centre x).im ≤ 3.9
  simp only [centre, Sound] at re im ⊢
  --> re : -3.9 ≤ ↑(light_re x) / 2 ^ 29 - 4 ∧ ↑(light_re x) / 2 ^ 29 - 4 ≤ 3.9
  --> im : -3.9 ≤ ↑(light_im x) / 2 ^ 29 - 4 ∧ ↑(light_im x) / 2 ^ 29 - 4 ≤ 3.9
  --> ⊢ 0 < light_re x ∧ light_re x < 4294967295 ∧ 0 < light_im x ∧ light_im x < 4294967295
  rify
  --> ⊢ 0 < ↑(light_re x) ∧ ↑(light_re x) < 4294967295 ∧ 0 < ↑(light_im x) ∧ ↑(light_im x) < 4294967295
  grind

theorem Rounds.mono (h : Rounds x z δ) (le : δ ≤ ε) : Rounds x z ε := fun _ hw => by grw [h hw, le]

theorem Rounds.disc {w : ℂ} (h : Rounds x z δ) (guard : light_guard x 0 = 0)
    (near : ‖w - z‖ + δ / 2 ^ 29 ≤ a / 2 ^ 32) : Disc x a w :=
  ⟨(h (.inl (by clear * - guard; grind [guard_eq, Sound]))).trans near⟩

theorem Clips.abs_le (h : Clips a t δ) (small : 0 < a ∧ a < 0xFFFFFFFF ∨ |s| ≤ 3.9) :
    |s - ((min a 0xFFFFFFFF : ℕ) / 2 ^ 29 - 4)| ≤ |s - t| + δ / 2 ^ 29 := by
  rify at small ⊢
  --> small : 0 < ↑a ∧ ↑a < 4294967295 ∨ |s| ≤ 3.9
  --> ⊢ |s - (min (↑a) 4294967295 / 2 ^ 29 - 4)| ≤ |s - t| + δ / 2 ^ 29
  grind (splits := 20) [Clips]

/-- Two good lanes make a good word. -/
theorem rounds_pack (re : Clips a z.re δ) (im : Clips b z.im δ) :
    Rounds (light_pack a b) z (1.42 * δ) := fun w h => by
  --> ⊢ ‖w - centre (light_pack a b)‖ ≤ ‖w - z‖ + 1.42 * δ / 2 ^ 29
  have pos : 0 ≤ δ / 2 ^ 29 := div_nonneg re.1 (by norm_num)
  have step := (abs_of_nonneg pos).le
  --> step : |δ / 2 ^ 29| ≤ δ / 2 ^ 29
  grw [mul_div_assoc, ← norm_le_of_parts (z := ⟨_, _⟩) step step]
  --> ⊢ ‖w - centre (light_pack a b)‖ ≤ ‖w - z‖ + ‖{ re := δ / 2 ^ 29, im := δ / 2 ^ 29 }‖
  simp only [← rss_reIm]
  --> ⊢ (rss (range 2) fun x => (reIm x) (w - centre (light_pack a b))) ≤ (rss (range 2) fun x => (reIm x) (w - z)) + rss (range 2) fun x => (reIm x) …
  refine rss_le_add le_rfl le_rfl fun p hp => ?_
  --> p : ℕ;  hp : p ∈ range 2
  --> ⊢ ‖(reIm p) (w - centre (light_pack a b))‖ ≤ ‖(reIm p) (w - z)‖ + ‖(reIm p) …‖
  simp only [Sound, lanes_pack] at h
  --> h : 0 < min a 4294967295 ∧ min a 4294967295 < 4294967295 ∧ 0 < min b 4294967295 ∧ min b 4294967295 < 4294967295 ∨ ‖w‖ ≤ 3.9
  rcases (by grind : p = 0 ∨ p = 1) with rfl | rfl <;>
    simp only [centre, lanes_pack, reIm_zero, reIm_one, Real.norm_of_nonneg pos]
  --> hp : 0 ∈ range 2
  --> ⊢ ‖(w - { re := ↑(min a 4294967295) / 2 ^ 29 - 4, im := ↑(min b 4294967295) / 2 ^ 29 - 4 }).re‖ ≤ ‖(w - z).re‖ + δ / 2 ^ 29
  exacts [re.abs_le (h.imp (by omega) w.abs_re_le_norm.trans),
    im.abs_le (h.imp (by omega) w.abs_im_le_norm.trans)]

theorem clips_round (hd : 0 < d) (h : |(x - y : ℝ) / d - 2 ^ 29 * t| ≤ δ) :
    Clips (synth_round x y d) t (δ + 0.5) := by
  have := synth_round_spec x y hd
  --> this : (↑x - ↑y) / ↑d - 1 / 2 ≤ bits (synth_round x y d) ∧ bits (synth_round x y d) ≤ max (-2 ^ 31) ((↑x - ↑y) / ↑d + 1 / 2)
  grind [bits, Clips]

/-- Each lane of a product is rounded once. -/
theorem rounds_mul (x y c : ℕ) :
    Rounds (light_mul x y c) (centre x * centre y + centre c) 0.73 := by
  have lane {a b : ℕ} {t} (h : |(a - b : ℝ) - (2 ^ 54 * (t + 4) + 2 ^ 24)| ≤ 2) :
      Clips ((a - b) / 0x2000000) t 0.51 := by
    have := Sea.div_bounds (a - b) (d := 0x2000000) (by simp)
    --> this : ↑33554432 * ↑((a - b) / 33554432) ≤ ↑(a - b) ∧ ↑(a - b) < ↑33554432 * (↑((a - b) / 33554432) + 1)
    generalize (a - b) / _ = q at this
    --> q : ℕ;  this : ↑33554432 * ↑q ≤ ↑(a - b) ∧ ↑(a - b) < ↑33554432 * (↑q + 1)  ⊢ Clips q t 0.51
    push_cast [Sea.cast_tsub] at this
    --> this : 33554432 * ↑q ≤ max (↑a - ↑b) 0 ∧ max (↑a - ↑b) 0 < 33554432 * (↑q + 1)
    grind [Clips]
  refine (rounds_pack (lane ?_) (lane ?_)).mono (by norm_num) <;>
    rw [← light_im, ← light_im, ← light_re, ← light_re] <;>
    push_cast [centre, Complex.mul_re, Complex.mul_im, Complex.add_re, Complex.add_im, abs_le] <;>
    constructor <;>
    linarith [sixteenth (light_re x) (light_re y), sixteenth (light_re x) (light_im y),
      sixteenth (light_im x) (light_re y), sixteenth (light_im x) (light_im y)]

theorem rounds_mix (x y c : ℕ) : Rounds (node_mix x y c) (centre x * centre y + centre c) 0.73 :=
  iteInduction (motive := (Rounds · _ _)) (fun zero _ _ => by norm_num [zero])
    fun _ => rounds_mul x y c

/-- `node_cross` is one term of a total. Its error is 2, since it rounds down twice. -/
theorem total_cross (p x y : ℕ) :
    Total 1 (node_cross p x y) (reIm p (conj (centre x) * centre y)) := by
  have low {a b : ℕ} (ha : a ≤ 2 ^ 32) (hb : b < 2 ^ 32) : -2 ^ 62 ≤ bits a * bits b := by
    rify at ha hb
    --> ha : ↑a ≤ 2 ^ 32;  hb : ↑b < 2 ^ 32
    rw [bits, bits]
    --> ⊢ -2 ^ 62 ≤ (↑a - 2 ^ 31) * (↑b - 2 ^ 31)
    nlinarith [a.cast_nonneg (α := ℝ), b.cast_nonneg (α := ℝ)]
  have hx := lanes_lt x
  --> hx : light_re x < 2 ^ 32 ∧ light_im x < 2 ^ 32
  unfold node_cross
  --> ⊢ Total 1 (have a := if p = 0 then x % 4294967296 else 4294967296 - x / 4294967296 % 4294967296; have b := y % 4294967296; have c := if p = 0 then x / 4294967296 % 4294967296 else x % 4294967296; have d := y / 4294967296 % 4294967296; a * b / 2048 + c * d / 2048 + 9007199254740992 - (a + b + (c + d)) * 1048576) …
  extract_lets a b c d
  --> a b c d : ℕ  ⊢ Total 1 (… - (a + b + (c + d)) * 1048576) …
  have e : 2 ^ 58 * reIm p (conj (centre x) * centre y) = bits a * bits b + bits c * bits d := by
    by_cases h : p = 0 <;> simp [reIm, h, a, b, c, d, centre, bits, light_re, light_im,
      Nat.cast_sub (Nat.mod_lt _ (by simp : 0 < 0x100000000)).le] <;> ring
  have := @low a b (by grind) (by omega)
  --> this : -2 ^ 62 ≤ bits a * bits b
  have := @low c d (by grind) (by omega)
  --> this : -2 ^ 62 ≤ bits c * bits d
  have := Sea.div_bounds (a * b) (d := 2048) (by simp)
  --> this : ↑2048 * ↑(a * b / 2048) ≤ ↑(a * b) ∧ ↑(a * b) < ↑2048 * (↑(a * b / 2048) + 1)
  have := Sea.div_bounds (c * d) (d := 2048) (by simp)
  --> this : ↑2048 * ↑(c * d / 2048) ≤ ↑(c * d) ∧ ↑(c * d) < ↑2048 * (↑(c * d / 2048) + 1)
  rw [Total, Sea.cast_tsub, abs_le, max_def]
  push_cast [bits] at *
  --> low : ∀ {a b : ℕ}, a ≤ 4294967296 → b < 4294967296 → -2 ^ 62 ≤ (↑a - 2 ^ 31) * (↑b - 2 ^ 31)
  --> hx : light_re x < 4294967296 ∧ light_im x < 4294967296
  --> e : … = (↑a - 2 ^ 31) * (↑b - 2 ^ 31) + (↑c - 2 ^ 31) * (↑d - 2 ^ 31)
  --> this✝² : -2 ^ 62 ≤ (↑a - 2 ^ 31) * (↑b - 2 ^ 31);  this✝¹ : -2 ^ 62 ≤ (↑c - 2 ^ 31) * (↑d - 2 ^ 31)
  --> this✝ : 2048 * ↑(a * b / 2048) ≤ ↑a * ↑b ∧ ↑a * ↑b < 2048 * (↑(a * b / 2048) + 1)
  --> this : 2048 * ↑(c * d / 2048) ≤ ↑c * ↑d ∧ ↑c * ↑d < 2048 * (↑(c * d / 2048) + 1)  ⊢ (long)
  constructor <;> split <;> linarith

theorem total_times (p x y : ℕ) : Total 1 (node_times p x y) (reIm p (centre x * centre y)) := by
  rw [node_times, reIm]
  --> ⊢ Total 1 (if p = 0 then node_cross 1 y (synth_twin (light_im x) (light_re x)) else node_cross 0 (synth_twin (light_im x) (light_re x)) y) ((if p = 0 then Complex.reLm else Complex.imLm) (centre x * centre y))
  split <;> convert total_cross .. using 1 <;>
    simp [centre, synth_twin, lanes_eq (lanes_lt x).2 (lanes_lt x).1] <;> ring

namespace Total

theorem zero : Total 0 0 0 ε := by simp [Total]

theorem add (h : Total n x s ε) (h' : Total k y t ε) : Total (n + k) (x + y) (s + t) ε := by
  push_cast [Total] at *
  --> h : |↑x - 2 ^ 52 * ↑n - 2 ^ 47 * s| ≤ ε * ↑n;  h' : |↑y - 2 ^ 52 * ↑k - 2 ^ 47 * t| ≤ ε * ↑k
  --> ⊢ |↑x + ↑y - 2 ^ 52 * (↑n + ↑k) - 2 ^ 47 * (s + t)| ≤ ε * (↑n + ↑k)
  grind

theorem sum {x : ℕ → ℕ} {t : ℕ → ℝ} (h : ∀ j < n, Total k (x j) (t j) ε) :
    Total (k * n) (∑ j ∈ range n, x j) (∑ j ∈ range n, t j) ε := by
  induction n with
  --> h : ∀ j < 0, Total k (x j) (t j) ε  ⊢ Total (k * 0) (∑ j ∈ range 0, x j) (∑ j ∈ range 0, t j) ε
  | zero => exact zero
  | succ n ih =>
    --> ih : (∀ j < n, Total k (x j) (t j) ε) → Total (k * n) (∑ j ∈ range n, x j) (∑ j ∈ range n, t j) ε
    --> h : ∀ j < n + 1, Total k (x j) (t j) ε
    --> ⊢ Total (k * (n + 1)) (∑ j ∈ range (n + 1), x j) (∑ j ∈ range (n + 1), t j) ε
    rw [sum_range_succ, sum_range_succ]
    --> ⊢ Total (k * (n + 1)) (∑ x_1 ∈ range n, x x_1 + x n) (∑ x ∈ range n, t x + t n) ε
    exact (ih fun j hj => h j (by omega)).add (h n n.lt_add_one)

/-- Two terms of a total, times a weight of at most 1. This costs ten bits. -/
theorem weigh (h : Total 2 x t) (ha : a ≤ 0x100000) :
    Total 2 (node_weigh a x) (a / 2 ^ 20 * t) 515 := by
  have first := Sea.div_bounds x (d := 1024) (by simp)
  --> first : ↑1024 * ↑(x / 1024) ≤ ↑x ∧ ↑x < ↑1024 * (↑(x / 1024) + 1)
  have second := Sea.div_bounds (a * (x / 1024) + (0x100000 - a) * 0x80000000000) (d := 1024)
    (by simp)
  --> second : ↑1024 * ↑((a * (x / 1024) + (1048576 - a) * 8796093022208) / 1024) ≤ ↑(a * (x / 1024) + (1048576 - a) * 8796093022208) ∧ ↑(a * (x / 1024) + (1048576 - a) * 8796093022208) < ↑1024 * (↑((a * (x / 1024) + (1048576 - a) * 8796093022208) / 1024) + 1)
  push_cast [Total, node_weigh, Nat.cast_sub ha, abs_le] at h first second ⊢
  --> first : 1024 * ↑(x / 1024) ≤ ↑x ∧ ↑x < 1024 * (↑(x / 1024) + 1)
  --> h : -(2 * 2) ≤ ↑x - 2 ^ 52 * 2 - 2 ^ 47 * t ∧ ↑x - 2 ^ 52 * 2 - 2 ^ 47 * t ≤ 2 * 2
  --> second : 1024 * … ≤ ↑a * ↑(x / 1024) + (1048576 - ↑a) * 8796093022208 ∧ ↑a * ↑(x / 1024) + (1048576 - ↑a) * 8796093022208 < 1024 * …
  --> ⊢ -(515 * 2) ≤ ↑((a * (x / 1024) + (1048576 - a) * 8796093022208) / 1024) - 2 ^ 52 * 2 - 2 ^ 47 * (↑a / 2 ^ 20 * t) ∧ ↑((a * (x / 1024) + (1048576 - a) * 8796093022208) / 1024) - 2 ^ 52 * 2 - 2 ^ 47 * (↑a / 2 ^ 20 * t) ≤ 515 * 2
  have near : |1024 * (x / 1024 : ℕ) - 2 ^ 53 - 2 ^ 47 * t| ≤ 1028 :=
    abs_le.2 (by constructor <;> linarith)
  replace near := abs_le.1 (Sea.abs_mul_le (mod_cast ha : |(a : ℝ)| ≤ 0x100000) near)
  --> near : -(↑1048576 * 1028) ≤ ↑a * (1024 * ↑(x / 1024) - 2 ^ 53 - 2 ^ 47 * t) ∧ ↑a * (1024 * ↑(x / 1024) - 2 ^ 53 - 2 ^ 47 * t) ≤ ↑1048576 * 1028
  constructor <;> linarith

/-- Rounding the difference of two totals. -/
theorem clips (h : Total n x s ε) (h' : Total k y t ε) (hd : 0 < d)
    (ha : a = x + 0x10000000000000 * k) (hb : b = 0x10000000000000 * n + y) :
    Clips (synth_round a b d) (2 ^ 18 / d * (s - t)) (ε * (n + k) / d + 0.5) := by
  refine clips_round hd ?_
  --> ⊢ |(↑a - ↑b) / ↑d - 2 ^ 29 * (2 ^ 18 / ↑d * (s - t))| ≤ ε * (↑n + ↑k) / ↑d
  grw [mul_add, ← show |_| ≤ ε * n from h, ← show |_| ≤ ε * k from h', ← abs_sub, ← Nat.abs_cast d,
    ← abs_div, Nat.abs_cast]
  --> ⊢ … ≤ |(↑x - 2 ^ 52 * ↑n - 2 ^ 47 * s - (↑y - 2 ^ 52 * ↑k - 2 ^ 47 * t)) / ↑d|
  exact (congrArg abs (by push_cast [ha, hb]; ring)).le

theorem lane (h : Total n x t ε) (hd : 0 < d) :
    Clips (synth_round x (0x10000000000000 * n) d) (2 ^ 18 / d * t) (ε * n / d + 0.5) := by
  simpa using h.clips zero hd rfl rfl

/-- **Rounding the totals for a complex number.** -/
theorem narrow (re : Total n x z.re ε) (im : Total n y z.im ε) (hd : 0 < d) :
    Rounds (node_narrow d n x y) ((2 ^ 18 / d : ℝ) • z) (1.42 * (ε * n / d + 0.5)) :=
  rounds_pack (z.smul_re (_ : ℝ) ▸ re.lane hd) (z.smul_im (_ : ℝ) ▸ im.lane hd)

end Total

/-- **An inner product** of two rows of words, as a total. -/
theorem total_dot (p n : ℕ) (x y : ℕ → ℕ) :
    Total n (∑ j ∈ range n, node_cross p (x j) (y j))
      (reIm p (∑ j ∈ range n, conj (centre (x j)) * centre (y j))) := by
  simpa only [map_sum, one_mul] using Total.sum (n := n) fun j _ => total_cross p (x j) (y j)

/-! ### Squares and roots -/

@[simp] theorem cast_node_sq (x : ℕ) : (node_sq x : ℝ) = x ^ 2 := by simp [node_sq, sq]

theorem cast_square (x : ℕ) : node_square x = 2 ^ 58 * ‖centre x‖ ^ 2 := by
  simp [node_square, cast_gap, Complex.sq_norm, centre]
  --> ⊢ (↑(light_re x) - 2147483648) ^ 2 + (↑(light_im x) - 2147483648) ^ 2 = 2 ^ 58 * ((↑(light_re x) / 2 ^ 29 - 4) * (↑(light_re x) / 2 ^ 29 - 4) + (↑(light_im x) / 2 ^ 29 - 4) * (↑(light_im x) / 2 ^ 29 - 4))
  ring

/-- Newton's step never falls below the root, since an arithmetic mean is at least the geometric
one. -/
theorem le_root_sq (x : ℕ) : x ≤ node_root x ^ 2 := by
  rw [node_root]
  --> ⊢ x ≤ ((node_guess x + 1 + x / (node_guess x + 1)) / 2 + 1) ^ 2
  generalize node_guess x = g
  --> g : ℕ  ⊢ x ≤ ((g + 1 + x / (g + 1)) / 2 + 1) ^ 2
  have lt := Nat.lt_mul_div_succ x g.add_one_pos
  --> lt : x < (g + 1) * (x / (g + 1) + 1)
  have mean := four_mul_le_sq_add (g + 1) (x / (g + 1) + 1)
  --> mean : 4 * (g + 1) * (x / (g + 1) + 1) ≤ (g + 1 + (x / (g + 1) + 1)) ^ 2
  grw [show g + 1 + (x / (g + 1) + 1) ≤ 2 * ((g + 1 + x / (g + 1)) / 2 + 1) by omega] at mean
  --> mean : 4 * (g + 1) * (x / (g + 1) + 1) ≤ (2 * ((g + 1 + x / (g + 1)) / 2 + 1)) ^ 2
  linarith

theorem le_node_root (h : t ^ 2 ≤ x / 2 ^ 58) : t ≤ node_root x / 2 ^ 29 := by
  grw [le_root_sq x] at h
  --> h : t ^ 2 ≤ ↑(node_root x ^ 2) / 2 ^ 58
  exact le_of_sq_le_sq (by push_cast at h; linarith) (by positivity)

theorem sq_le_node_sq (h : t ≤ a / 2 ^ 29) (ht : 0 ≤ t := by positivity) :
    t ^ 2 ≤ node_sq a / 2 ^ 58 := by
  grw [h, cast_node_sq]
  --> ⊢ (↑a / 2 ^ 29) ^ 2 ≤ ↑a ^ 2 / 2 ^ 58
  linarith

/-- Bounds in the same unit add up. -/
theorem add_le_units {u : ℝ} (hs : s ≤ a / u) (ht : t ≤ b / u) : s + t ≤ (a + b : ℕ) / u := by
  grw [hs, ht, Nat.cast_add, add_div]

theorem sum_le_units {u : ℝ} {r : ℕ → ℝ} {x : ℕ → ℕ} (h : ∀ j < n, r j ≤ x j / u) :
    ∑ j ∈ range n, r j ≤ (∑ j ∈ range n, x j : ℕ) / u := by
  rw [Nat.cast_sum, sum_div]
  --> ⊢ ∑ j ∈ range n, r j ≤ ∑ i ∈ range n, ↑(x i) / u
  exact sum_le_sum fun j hj => h j (mem_range.1 hj)

theorem mul_le_units (hs : s ≤ a / 2 ^ 29) (ht : t ≤ b / 2 ^ 29) (pos : 0 ≤ t := by positivity) :
    s * t ≤ (a * b : ℕ) / 2 ^ 58 := by
  grw [hs, ht, Nat.cast_mul]
  --> ⊢ ↑a / 2 ^ 29 * (↑b / 2 ^ 29) ≤ ↑a * ↑b / 2 ^ 58
  linarith

theorem sqrt_le_node_root (h : t ≤ x / 2 ^ 58) : √t ≤ node_root x / 2 ^ 29 :=
  le_node_root (by grw [h, Real.sq_sqrt (by positivity)])

theorem le_hypot (hs : s ≤ a / 2 ^ 29) (ht : t ≤ b / 2 ^ 29) (ps : 0 ≤ s) (pt : 0 ≤ t) :
    √(s ^ 2 + t ^ 2) ≤ node_hypot a b / 2 ^ 29 :=
  sqrt_le_node_root (add_le_units (sq_le_node_sq hs) (sq_le_node_sq ht))

theorem le_damp (w : ℕ) (h : t ≤ a / 2 ^ n) : w / 2 ^ 20 * t ≤ node_damp w a / 2 ^ n := by
  have := le_div_add_one (w * a) 0x100000
  --> this : ↑(w * a) ≤ ↑1048576 * (↑(w * a / 1048576) + 1)
  grw [h, ← mul_div_assoc]
  --> ⊢ ↑w / 2 ^ 20 * ↑a / 2 ^ n ≤ ↑(node_damp w a) / 2 ^ n
  push_cast [node_damp] at this ⊢
  --> this : ↑w * ↑a ≤ 1048576 * (↑(w * a / 1048576) + 1)
  --> ⊢ ↑w / 2 ^ 20 * ↑a / 2 ^ n ≤ (↑(w * a / 1048576) + 1) / 2 ^ n
  gcongr
  --> ⊢ ↑w / 2 ^ 20 * ↑a ≤ ↑(w * a / 1048576) + 1
  linarith

theorem le_shrink (w x : ℕ) : (w / 2 ^ 20 : ℝ) ^ 2 * x ≤ node_shrink w x := by
  have := mul_le_mul_of_nonneg_left (le_div_add_one (w * (x / 0x100000 + 1)) 0x100000) w.cast_nonneg
  --> this : ↑w * ↑(w * (x / 1048576 + 1)) ≤ ↑w * (↑1048576 * (↑(w * (x / 1048576 + 1) / 1048576) + 1))
  grw [le_div_add_one x 0x100000]
  --> ⊢ (↑w / 2 ^ 20) ^ 2 * (↑1048576 * (↑(x / 1048576) + 1)) ≤ ↑(node_shrink w x)
  push_cast [node_shrink] at this ⊢
  --> this : ↑w * (↑w * (↑(x / 1048576) + 1)) ≤ ↑w * (1048576 * (↑(w * (x / 1048576 + 1) / 1048576) + 1))
  --> ⊢ (↑w / 2 ^ 20) ^ 2 * (1048576 * (↑(x / 1048576) + 1)) ≤ ↑w * (↑(w * (x / 1048576 + 1) / 1048576) + 1)
  linarith

theorem le_scale (h : t ≤ a / 2 ^ 29) (b : ℕ) : t * b ≤ node_scale a b := by
  have le : a * b ≤ 0x20000000 * node_scale a b := by unfold node_scale; /-> ⊢ a * b ≤ 536870912 * ((a * b + 536870911) / 536870912) -/ omega
  rify at le
  --> le : ↑a * ↑b ≤ 536870912 * ↑(node_scale a b)
  grw [h]
  --> ⊢ ↑a / 2 ^ 29 * ↑b ≤ ↑(node_scale a b)
  linarith

/-- **Division.** If a word times the divisor is close to 1, it is close to the inverse. -/
theorem patch_quotient {w : ℂ} (hx : Disc x a (w * z)) (hy : Disc y b w) (e : ℕ) :
    0 < node_quotient e x a y b →
    Patch (node_quotient e x a y b) (if e = 0 then conj z else z) := by
  unfold node_quotient
  extract_lets _ inverse _ most product
  --> inverse most product : ℕ
  --> ⊢ (0 < if most < 33554432 ∧ a < 1073741824 then light_patch (if e = 0 then light_conj product else product) (light_mul_slip product x a inverse (9 * node_scale (light_size inverse) most) 0 + 8) else 0) → Patch (if most < 33554432 ∧ a < 1073741824 then light_patch (if e = 0 then light_conj product else product) (light_mul_slip product x a inverse (9 * node_scale (light_size inverse) most) 0 + 8) else 0) …
  refine iteInduction (motive := fun p => 0 < p → Patch p _)
    (fun small _ => Disc.patch ?_) (by simp)
  --> small : most < 33554432 ∧ a < 1073741824
  --> x✝ : 0 < light_patch (if e = 0 then light_conj product else product) (light_mul_slip product x a inverse (9 * node_scale (light_size inverse) most) 0 + 8)
  --> ⊢ Disc (if e = 0 then light_conj product else product) (light_mul_slip product x a inverse (9 * node_scale (light_size inverse) most) 0 + 8) (if e = 0 then (starRingEnd ℂ) z else z)
  have miss : ‖w * centre inverse + -1‖ ≤ most / 2 ^ 29 := (hy.mul (.self _) .minus_one).le_most
  have tiny : (most / 2 ^ 29 : ℝ) ≤ 1 / 9 := by grw [small.1]; /-> ⊢ ↑33554432 / 2 ^ 29 ≤ 1 / 9 -/ norm_num
  have ne : w ≠ 0 := by rintro rfl; norm_num at miss; /-> hx : Disc x a (0 * z);  hy : Disc y b 0;  miss : 1 ≤ ↑most / 536870912  ⊢ False -/ linarith
  have near : ‖w⁻¹ - centre inverse‖ ≤ ‖w⁻¹‖ * (most / 2 ^ 29) := by
    grw [← miss, ← norm_mul, norm_sub_rev]
    --> ⊢ ‖centre inverse - w⁻¹‖ ≤ ‖w⁻¹ * (w * centre inverse + -1)‖
    exact (congrArg norm (by field)).le
  grw [norm_le_insert' w⁻¹ (centre inverse)] at near
  --> near : ‖w⁻¹ - centre inverse‖ ≤ (‖centre inverse‖ + ‖w⁻¹ - centre inverse‖) * (↑most / 2 ^ 29)
  have disc := hx.mul (f := 9 * node_scale (light_size inverse) most) (y := inverse) (w := w⁻¹)
    ⟨by
      --> ⊢ ‖w⁻¹ - centre inverse‖ ≤ ↑(9 * node_scale (light_size inverse) most) / 2 ^ 32
      push_cast
      --> ⊢ ‖w⁻¹ - centre inverse‖ ≤ 9 * ↑(node_scale (light_size inverse) most) / 2 ^ 32
      linarith [le_scale (norm_centre_le_size inverse) most,
        mul_le_mul_of_nonneg_left tiny (norm_nonneg (w⁻¹ - centre inverse))]⟩ .zero
  --> disc : Disc (light_mul x inverse light_zero) (light_mul_slip (light_mul x inverse light_zero) x a inverse (9 * node_scale (light_size inverse) most) 0) (w * z * w⁻¹ + 0)
  rw [show w * z * w⁻¹ + 0 = z by field] at disc
  --> disc : Disc (light_mul x inverse light_zero) … z
  split
  --> h✝ : e = 0  ⊢ Disc (light_conj product) … ((starRingEnd ℂ) z)
  exacts [disc.conjugate, disc.mono le_self_add]

end Jellium.Sharp.HigherOrder

end

end Jellium.Upper.Sharp.HigherOrder.Word

section Jellium.Upper.Sharp.HigherOrder.Lists

/-!
# Lists of functions, and their spectra

A call needs the overlaps of many functions of one dipole, the *receivers*, with a function of the
other, the *sender*. This file says what the numbers of `Banks.py` and `Strengths.py` stand for.
* *List* `9 f + role` has a function for each mode of family `f`, or a single one if the role is 6,
  7 or 8. The exact functions are `listed` in `Family.lean`, and their tables are `listTab`.
* Function `j` has the *places* `2 j` and `2 j + 1`, for the cosine and the sine of its order times
  the azimuth. *Band* `b` has the functions from `mode_cut b` to the next cut.
* A *bank* is the first bands of a list, sampled at the wave numbers of a Gauss rule. These are its
  *nodes*, and the samples are its *spectra*.

At one node, a function is an array of partial waves. Their first index is the degree. The second is
twice the order, plus 1 for the sine, so each place has only one value of it, its `orderIndex`. An
overlap at that node is therefore a sum over the degrees alone (`receive`).
-/

open Finset Numerics Jellium.Math Jellium.Kick Jellium.Sharp.Sea Jellium.Sharp.LeadingOrder
open Jellium.Dipoles (RigidMotion transport)
open Complex (I)
open scoped ComplexConjugate ComplexInnerProductSpace

noncomputable section

namespace Jellium.Sharp.HigherOrder

/-- Term `n` of the basis on panel `c`, with the degree `l`, and with a cosine (`e = 0`) or a sine
(`e = 1`) of `m` times the azimuth. -/
def realBasis (c l n m e : ℕ) : Orbital :=
  (√(min (m + 1) 2 : ℕ) / 2 * (-I) ^ e) • (basis c l n m + (-1 : ℂ) ^ e • basis c l n (-m))

/-- The table for place `i` of list `k`. -/
def listTab (k i : ℕ) : Orbital :=
  ∑ s ∈ range node_panels, ∑ l ∈ range node_most_degrees, ∑ n ∈ range (node_terms k (i / 2) s l),
    (⟨node_coeff k (i / 2) s l n 0, node_coeff k (i / 2) s l n 1⟩ : ℂ) •
      realBasis (node_first_panel k + 2 * s) l n (node_order k (i / 2)) (i % 2)

/-- The tables of the bank stand for the functions `V`. In each band, the overlaps of their errors
with any vector have a norm of at most `node_list_error` times that vector's `heft`. -/
structure Lists (bank : ℕ) (V : ℕ → Orbital) : Prop where
  near : ∀ b < node_bank_bands bank, ∀ v, ∀ size ≥ heft (node_list bank % 9) v,
    rss (band b) (fun i => ⟪V i - listTab (node_list bank) i, v⟫) ≤
      node_list_error (node_list bank) b * size
  /-- A kick within reach lies almost wholly where echoes and feeds are precise. -/
  inside (role i : ℕ) {g : RigidMotion} :
    node_list bank % 9 = 6 → ‖g 0‖ ≤ node_reach → heft role (transport g (V i)) ≤ ‖V i‖ + 1e-3

/-- The stored partial wave `l` of receiver `i` at node `j`. -/
def storedWave (bank i l j : ℕ) : ℂ := centre (node_spectrum (node_spectrum_row bank i l + j))

/-- The second index of the partial waves of place `i`. -/
def orderIndex (bank i : ℕ) : ℕ := 2 * node_order (node_list bank) (i / 2) + i % 2

/-- The overlap at node `j` of the receiver at place `i` with a function whose partial waves are
`a`. -/
def receive (bank j : ℕ) (a : ℕ × ℕ → ℂ) (i : ℕ) : ℂ :=
  ∑ l ∈ range (node_bank_degrees bank),
    conj (storedWave bank (i / 2) l j) * a (l, orderIndex bank i)

/-- The places of the bands from `a` on, and before `b`. -/
def places (a b : ℕ) : Finset ℕ := Ico (2 * mode_cut a) (2 * mode_cut b)

/-- The bands start with mode 0, none is empty, and there are fewer than 512 modes. -/
def HasCuts : Prop :=
  mode_cut 0 = 0 ∧ mode_cut mode_most_bands < 512 ∧
  ∀ b < mode_most_bands, mode_cut b < mode_cut (b + 1)

/-- The rounded strengths of family `f` are at least the proved ones, and at most 1. They lie
between the floors and the ceilings of their bands. All have the unit `2⁻²⁰`. -/
structure HasStrengths (f : ℕ) : Prop where
  bands : mode_bands f ≤ mode_most_bands
  weak : node_ceiling f 0 ≤ 0x100000
  le : ∀ j < mode_count f + 1, mode_strength f j ≤ node_strength f j / 0x100000
  floor : ∀ b < mode_bands f, ∀ j < node_width b,
    0 < node_floor f b ∧ node_floor f b ≤ node_strength f (mode_cut b + j)
  ceiling : ∀ b < mode_bands f + 1, ∀ j < mode_count f + 1,
    j < mode_cut b ∨ node_strength f j ≤ node_ceiling f b

/-- The assertions of `Strengths.py` and `Banks.py`. -/
structure BankChecks : Prop where
  cuts : HasCuts
  families : ∀ f < mode_families, node_family_holds f = 1
  banks : node_receivers ≤ node_banks ∧ ∀ bank < node_banks, node_bank_holds bank = 1

/-- What `node_bank_holds` confirms about one bank. -/
structure IsBank (bank : ℕ) : Prop where
  checks : BankChecks
  family : node_list bank / 9 < mode_families
  /-- The roles 4 and 5 only receive, since their tables are accurate only within a ball. -/
  mute : node_list bank % 9 / 2 ≠ 2 ∨ bank < node_receivers
  rule : node_bank_rule bank < node_rules
  /-- The rule has the even panels for orbitals, and the odd ones for fields. -/
  parity : node_parity (node_bank_rule bank) = node_first_panel (node_list bank)
  degrees : node_bank_degrees bank ≤ node_most_degrees
  bands : node_bank_bands bank ≤ mode_most_bands
  /-- The tables fit in the checker's arrays. A single function has the order 0, and only sends. -/
  tables :
    letI k := node_list bank
    if k % 9 < 6 then
      node_bank_bands bank ≤ min (mode_bands (k / 9)) (mode_role_bands (k / 9) (k % 9)) ∧
      ∀ i < mode_cut (node_bank_bands bank), mode_sheets (k / 9) (k % 9) i ≤ node_panels ∧
        mode_degrees (k / 9) (k % 9) i ≤ node_most_degrees
    else node_receivers ≤ bank ∧ node_bank_bands bank = 1 ∧
      ∀ p < 2,
        letI t := node_table k p
        sea_order t = 0 ∧ sea_first_panel t = node_first_panel k ∧ sea_sheets t ≤ node_panels ∧
        sea_degrees t ≤ node_most_degrees
  orders : ∀ b < node_bank_bands bank, node_top_order bank b < 64 ∧
    ∀ i < node_width b, node_order (node_list bank) (mode_cut b + i) ≤ node_top_order bank b

variable {bank a b c f n i : ℕ} {M : Type*} [AddCommMonoid M]

theorem of_holds {P : Prop} [Decidable P] (h : (if P then 1 else 0) = 1) : P := by simpa using h

theorem BankChecks.strengths (H : BankChecks) (h : f < mode_families) : HasStrengths f :=
  have ⟨bands, weak, le, floor, ceiling⟩ := of_holds (H.families f h)
  ⟨bands, weak, le, floor, ceiling⟩

theorem BankChecks.isBank (H : BankChecks) (h : bank < node_banks) : IsBank bank :=
  have ⟨family, mute, rule, parity, degrees, bands, tables, orders⟩ := of_holds (H.banks.2 _ h)
  ⟨H, family, mute, rule, parity, degrees, bands, tables, orders⟩

theorem BankChecks.isReceiver (H : BankChecks) (h : bank < node_receivers) : IsBank bank :=
  H.isBank (h.trans_le H.banks.1)

theorem orderIndex_eq :
    orderIndex bank i / 2 = node_order (node_list bank) (i / 2) ∧
    orderIndex bank i % 2 = i % 2 := by
  unfold orderIndex; /-> ⊢ (2 * node_order (node_list bank) (i / 2) + i % 2) / 2 = node_order (node_list bank) (i / 2) ∧ (2 * node_order (node_list bank) (i / 2) + i % 2) % 2 = i % 2 -/ omega

/-! ### Sums over places and bands -/

theorem sum_twins (f : ℕ → M) (n : ℕ) :
    ∑ i ∈ range (2 * n), f i = ∑ j ∈ range n, ∑ e ∈ range 2, f (2 * j + e) := by
  induction n with
  | zero => rfl
  | succ n ih => rw [Nat.mul_succ, sum_range_add, ih, sum_range_succ _ n]

theorem twin_eq {e : ℕ} (he : e ∈ range 2) (j : ℕ) : (2 * j + e) / 2 = j ∧ (2 * j + e) % 2 = e := by
  grind

theorem mem_band : i ∈ band b ↔ ∃ j < node_width b, i / 2 = mode_cut b + j := by
  rw [band, mem_Ico, node_width]
  --> ⊢ 2 * mode_cut b ≤ i ∧ i < 2 * mode_cut (b + 1) ↔ ∃ j < mode_cut (b + 1) - mode_cut b, i / 2 = mode_cut b + j
  exact ⟨fun h => ⟨i / 2 - mode_cut b, by omega⟩, by omega⟩

theorem card_band (b : ℕ) : #(band b) = 2 * node_width b := by
  rw [band, Nat.card_Ico, node_width, Nat.mul_sub]

theorem sum_band (f : ℕ → M) :
    ∑ i ∈ band b, f i = ∑ i ∈ range (2 * node_width b), f (2 * mode_cut b + i) := by
  rw [band, sum_Ico_eq_sum_range, node_width, Nat.mul_sub]

namespace HasCuts

variable (h : HasCuts)
include h

theorem zero : mode_cut 0 = 0 := h.1

theorem lt_succ (hb : b < mode_most_bands) : mode_cut b < mode_cut (b + 1) := h.2.2 b hb

variable (hn : n ≤ mode_most_bands)
include hn

theorem mono (le : b ≤ n) : mode_cut b ≤ mode_cut n := by
  induction le with
  --> hn : b ≤ mode_most_bands  ⊢ mode_cut b ≤ mode_cut b
  | refl => rfl
  --> a✝ : b.le m✝;  ih : m✝ ≤ mode_most_bands → mode_cut b ≤ mode_cut m✝;  hn : m✝.succ ≤ mode_most_bands
  --> ⊢ mode_cut b ≤ mode_cut m✝.succ
  | step _ ih => exact (ih (by omega)).trans (h.lt_succ hn).le

theorem lt : mode_cut n < 512 := (h.mono le_rfl hn).trans_lt h.2.1

theorem places_subset (ha : a ≤ b) (hb : b ≤ c) (hc : c ≤ n) : places b c ⊆ places a n :=
  Ico_subset_Ico (by grw [h.mono (by omega) ha]) (by grw [h.mono hn hc])

theorem lt_of_mem (hb : b < n) (hi : i ∈ band b) : i < 2 * mode_cut n :=
  (mem_Ico.1 (h.places_subset hn le_rfl b.le_succ hb hi)).2

theorem sum_places (le : a ≤ n) (f : ℕ → M) :
    ∑ i ∈ places a n, f i = ∑ b ∈ Ico a n, ∑ i ∈ band b, f i := by
  induction le with
  --> hn : a ≤ mode_most_bands  ⊢ ∑ i ∈ places a a, f i = ∑ b ∈ Ico a a, ∑ i ∈ band b, f i
  | refl => simp [places]
  | step le ih =>
    --> le : a.le m✝;  ih : m✝ ≤ mode_most_bands → ∑ i ∈ places a m✝, f i = ∑ b ∈ Ico a m✝, ∑ i ∈ band b, f i
    --> hn : m✝.succ ≤ mode_most_bands
    --> ⊢ ∑ i ∈ places a m✝.succ, f i = ∑ b ∈ Ico a m✝.succ, ∑ i ∈ band b, f i
    rw [sum_Ico_succ_top le, ← ih (by omega)]
    --> ⊢ ∑ i ∈ places a m✝.succ, f i = ∑ i ∈ places a m✝, f i + ∑ i ∈ band m✝, f i
    exact (sum_Ico_consecutive _ (by grw [h.mono (by omega) le]) (by grw [h.lt_succ hn])).symm

omit hn in
theorem places_zero : places 0 n = range (2 * mode_cut n) := by simp [places, h.zero]

/-- The first bands hold the first places. -/
theorem sum_bands (f : ℕ → M) :
    ∑ i ∈ range (2 * mode_cut n), f i = ∑ b ∈ range n, ∑ i ∈ band b, f i := by
  rw [← h.places_zero, h.sum_places hn zero_le, range_eq_Ico]

omit hn in
theorem exists_band (hi : i < 2 * mode_cut n) : ∃ b < n, i ∈ band b := by
  induction n with
  --> hi : i < 2 * mode_cut 0  ⊢ ∃ b < 0, i ∈ band b
  | zero => simp [h.1] at hi
  --> ih : i < 2 * mode_cut n → ∃ b < n, i ∈ band b;  hi : i < 2 * mode_cut (n + 1)
  --> ⊢ ∃ b < n + 1, i ∈ band b
  | succ n ih => exact Nat.exists_lt_succ_right.2 ((lt_or_ge ..).imp ih (mem_Ico.2 ⟨·, hi⟩))

end HasCuts

namespace IsBank

variable (h : IsBank bank)
include h

/-- Only modes can receive. -/
theorem role_lt (low : bank < node_receivers) : node_list bank % 9 < 6 :=
  by_contra fun n => (ite_eq_right n ▸ h.tables : _ ∧ _).1.not_gt low

variable (hb : b < node_bank_bands bank) (hi : i ∈ band b)
include hb hi

theorem order_le : node_order (node_list bank) (i / 2) ≤ node_top_order bank b :=
  have ⟨j, hj, e⟩ := mem_band.1 hi
  e ▸ (h.orders b hb).2 j hj

/-- `node_least_unit` is a positive lower bound on the divisors of a band's functions. -/
theorem le_unit :
    0 < node_least_unit (node_list bank) b ∧
    node_least_unit (node_list bank) b ≤ node_unit (node_list bank) (i / 2) := by
  obtain ⟨j, hj, e⟩ := mem_band.1 hi
  --> j : ℕ;  hj : j < node_width b;  e : i / 2 = mode_cut b + j
  rw [node_least_unit, node_unit, e]
  --> ⊢ (0 < if node_list bank % 9 = 0 ∨ node_list bank % 9 = 3 ∨ node_list bank % 9 = 5 then node_floor (node_list bank / 9) b else 1048576) ∧ (if node_list bank % 9 = 0 ∨ node_list bank % 9 = 3 ∨ node_list bank % 9 = 5 then node_floor (node_list bank / 9) b else 1048576) ≤ if node_list bank % 9 = 0 ∨ node_list bank % 9 = 3 ∨ node_list bank % 9 = 5 then node_strength (node_list bank / 9) (mode_cut b + j) else 1048576
  split
  --> h✝ : node_list bank % 9 = 0 ∨ node_list bank % 9 = 3 ∨ node_list bank % 9 = 5
  --> ⊢ 0 < node_floor (node_list bank / 9) b ∧ node_floor (node_list bank / 9) b ≤ …
  · have tables : _ ∧ _ := ite_eq_left (show node_list bank % 9 < 6 by omega) ▸ h.tables
    --> tables : node_bank_bands bank ≤ min (mode_bands (node_list bank / 9)) (mode_role_bands (node_list bank / 9) (node_list bank % 9)) ∧ ∀ i < mode_cut (node_bank_bands bank), mode_sheets (node_list bank / 9) (node_list bank % 9) i ≤ node_panels ∧ mode_degrees (node_list bank / 9) (node_list bank % 9) i ≤ node_most_degrees
    exact (h.checks.strengths h.family).floor b (by omega) j hj
  --> h✝ : ¬(node_list bank % 9 = 0 ∨ node_list bank % 9 = 3 ∨ node_list bank % 9 = 5)
  --> ⊢ 0 < 1048576 ∧ 1048576 ≤ 1048576
  · simp

end IsBank

end Jellium.Sharp.HigherOrder

end

end Jellium.Upper.Sharp.HigherOrder.Lists

section Jellium.Upper.Sharp.HigherOrder.SourceWaves

/-!
# Functions of one wave number

Such a function is given by its amplitude for each direction. A spherical source has the amplitude
of a plane wave, and rigid motions keep the mean square. We expand in real spherical harmonics.

The main statements are `sourceWaves_polar`, `inner_monopole`, `transportWaves_monopole` and
`rss_partialWave_le`.
-/

open MeasureTheory Real Finset Numerics Jellium.Math Jellium.Kick Jellium.Dipoles
open Complex (I)
open scoped Shortcuts ComplexConjugate InnerProductSpace

noncomputable section

namespace Jellium.Sharp.HigherOrder

/-- An amplitude, as a vector whose squared norm is the mean square. -/
irreducible_def onDirs : C(Dir, ℂ) →ₗ[ℂ] Lp ℂ 2 𝕊 := (ContinuousMap.toLp 2 𝕊 ℂ).toLinearMap

/-- The real harmonic with the index `(l, 2 m + e)`. Its mean square is 1, unless it vanishes. -/
def tesseral (n : ℕ × ℕ) (x : Space) : ℝ :=
  (if n.2 / 2 ≤ n.1 then √(4 * π) else 0) * realY n.1 (n.2 / 2) (n.2 % 2) x

@[fun_prop] theorem continuous_tesseral (n : ℕ × ℕ) : Continuous (tesseral n) := by
  unfold tesseral; /-> ⊢ Continuous fun x => (if n.2 / 2 ≤ n.1 then √(4 * π) else 0) * realY n.1 (n.2 / 2) (n.2 % 2) x -/ fun_prop

/-- The amplitude of a real harmonic, with a phase that makes the partial waves of a source real. -/
def multipole (n : ℕ × ℕ) : C(Dir, ℂ) := ⟨fun ω => (-I) ^ n.1 * tesseral n ω, by fun_prop⟩

/-- The partial waves of an amplitude. -/
def partialWave (n : ℕ × ℕ) : C(Dir, ℂ) →ₗ[ℂ] ℂ := innerₛₗ ℂ (onDirs (multipole n)) ∘ₗ onDirs

/-- The amplitude of a spherical source at `x`. -/
def monopole (q : ℝ) (x : Space) : C(Dir, ℂ) := ⟨fun ω => cis (-(q * ⟪x, ω⟫_ℝ)), by fun_prop⟩

/-- The partial waves of a spherical source at `x`, at the wave number `q`. -/
def sourceWaves (q : ℝ) (x : Space) (n : ℕ × ℕ) : ℂ := partialWave n (monopole q x)

/-- A rotation of the directions. -/
def rotateDirs (U : Space ≃ₗᵢ[ℝ] Space) : C(Dir, Dir) :=
  ⟨fun ω => ⟨U ω, by simp⟩, (U.continuous.comp continuous_subtype_val).subtype_mk _⟩

/-- What a rigid motion does to an amplitude. -/
def transportWaves (q : ℝ) (g : RigidMotion) : C(Dir, ℂ) →ₗ[ℂ] C(Dir, ℂ) :=
  .mulLeft ℂ (monopole q (g 0)) ∘ₗ
    (ContinuousMap.compRightAlgHom ℂ ℂ (rotateDirs g.linearIsometryEquiv.symm)).toLinearMap

variable {l m : ℕ} {q r θ φ : ℝ} {g : RigidMotion}

theorem inner_onDirs (f h : C(Dir, ℂ)) : ⟪onDirs f, onDirs h⟫_ℂ = ∫ ω, conj (f ω) * h ω ∂𝕊 := by
  simp [onDirs_def, ContinuousMap.inner_toLp, mul_comm]

theorem norm_onDirs_sq (f : C(Dir, ℂ)) : ‖onDirs f‖ ^ 2 = ∫ ω, ‖f ω‖ ^ 2 ∂𝕊 :=
  Complex.ofReal_injective
    (by simpa [Complex.conj_mul', ← integral_complex_ofReal] using inner_onDirs f f)

theorem partialWave_apply (n : ℕ × ℕ) (f : C(Dir, ℂ)) :
    partialWave n f = I ^ n.1 * ∫ ω, f ω * tesseral n ω ∂𝕊 :=
  (inner_onDirs ..).trans (by simp [multipole, ← integral_const_mul, mul_assoc, mul_comm (f _)])

/-! ### Real harmonics -/

theorem tesseral_smul (n : ℕ × ℕ) (r : ℝ) (x : Space) :
    tesseral n (r • x) = r ^ n.1 * tesseral n x := by
  by_cases h : n.2 / 2 ≤ n.1 <;> simp [tesseral, h, realY_smul, mul_left_comm]

/-- The checker's harmonics, at any angles. -/
theorem tesseral_polarRotation (n : ℕ × ℕ) (θ φ : ℝ) : tesseral n (polarRotation θ φ Dir.up) =
    √(2 * n.1 + 1) * node_harmonic (n.2 / 2) n.1 θ * node_phase (n.2 % 2) ((n.2 / 2 : ℕ) * φ) := by
  rw [tesseral, node_harmonic, sharp_gegenbauer_eq,
    show up_gegenbauer_norm = gegenbauerNorm by ext; /-> x✝¹ x✝ : ℕ  ⊢ up_gegenbauer_norm x✝¹ x✝ = gegenbauerNorm x✝¹ x✝ -/ simp [up_gegenbauer_norm, gegenbauerNorm]]
  --> ⊢ (if n.2 / 2 ≤ n.1 then √(4 * π) else 0) * realY n.1 (n.2 / 2) (n.2 % 2) ((polarRotation θ φ) ↑Dir.up) = (√(2 * ↑n.1 + 1) * if n.2 / 2 ≤ n.1 then sin θ ^ (n.2 / 2) * gegenbauer (n.2 / 2) (n.1 - n.2 / 2) (cos θ) 1 * √(2 * ↑(min (n.2 / 2 + 1) 2) / ((2 * ↑n.1 + 1) * gegenbauerNorm (n.2 / 2) (n.1 - n.2 / 2))) else 0) * …
  generalize n.2 / 2 = m
  --> m : ℕ
  --> ⊢ (if m ≤ n.1 then √(4 * π) else 0) * realY n.1 m (n.2 % 2) ((polarRotation θ φ) ↑Dir.up) = (√(2 * ↑n.1 + 1) * if m ≤ n.1 then sin θ ^ m * gegenbauer m (n.1 - m) (cos θ) 1 * √(2 * ↑(min (m + 1) 2) / ((2 * ↑n.1 + 1) * gegenbauerNorm m (n.1 - m))) else 0) * node_phase (n.2 % 2) (↑m * φ)
  split; swap; /-> h✝ : ¬m ≤ n.1  ⊢ 0 * realY n.1 m (n.2 % 2) ((polarRotation θ φ) ↑Dir.up) = √(2 * ↑n.1 + 1) * 0 * node_phase (n.2 % 2) (↑m * φ) -/ simp
  --> h✝ : m ≤ n.1  ⊢ √(4 * π) * … = √(2 * ↑n.1 + 1) * (… * …) * node_phase (n.2 % 2) (↑m * φ)
  have solid : solidY n.1 m (polarRotation θ φ Dir.up) =
      (sin θ ^ m * gegenbauer m (n.1 - m) (cos θ) 1 /
          (√(gegenbauerNorm m (n.1 - m)) * √(2 * π)) : ℝ) *
        Complex.exp ((m * φ : ℝ) * I) := by
    rw [solidY, LinearIsometryEquiv.norm_map, Dir.norm, Complex.ofReal_mul m, mul_assoc _ (φ : ℂ),
      Complex.ofReal_natCast, Complex.exp_nat_mul, Complex.exp_mul_I]
    --> ⊢ (↑(((polarRotation θ φ) ↑Dir.up).ofLp 0) + ↑(if 0 ≤ ↑m then 1 else -1) * ↑(((polarRotation θ φ) ↑Dir.up).ofLp 1) * I) ^ (↑m).natAbs * ↑(gegenbauer (↑m).natAbs (n.1 - (↑m).natAbs) (((polarRotation θ φ) ↑Dir.up).ofLp 2) (1 ^ 2)) / ↑(√(gegenbauerNorm (↑m).natAbs (n.1 - (↑m).natAbs)) * √(2 * π)) = … * (Complex.cos ↑φ + Complex.sin ↑φ * I) ^ m
    simp [polarRotation_apply, polarRotationFun, Dir.up, mul_right_comm _ _ I, ← add_mul, mul_pow]
    --> ⊢ … * Complex.sin ↑θ ^ m * ↑(gegenbauer m (n.1 - m) (cos θ) 1) / (↑√(gegenbauerNorm m (n.1 - m)) * (↑√2 * ↑√π)) = Complex.sin ↑θ ^ m * ↑(gegenbauer m (n.1 - m) (cos θ) 1) / (↑√(gegenbauerNorm m (n.1 - m)) * (↑√2 * ↑√π)) * (Complex.cos ↑φ + Complex.sin ↑φ * I) ^ m
    ring
  have copies : √(min (m + 1) 2 : ℕ) = if m = 0 then 1 else √2 := by cases m <;> simp
  rw [realY, solid, Complex.re_ofReal_mul, Complex.im_ofReal_mul, Complex.exp_ofReal_mul_I_re,
    Complex.exp_ofReal_mul_I_im, ← mul_ite, ← node_phase, ← copies,
    show 4 * π = 2 * (2 * π) by ring]
  --> ⊢ √(2 * (2 * π)) * (√↑(min (m + 1) 2) * (… / (√(gegenbauerNorm m (n.1 - m)) * √(2 * π)) * node_phase (n.2 % 2) (↑m * φ))) = √(2 * ↑n.1 + 1) * (sin θ ^ m * gegenbauer m (n.1 - m) (cos θ) 1 * …) * node_phase (n.2 % 2) (↑m * φ)
  simp (disch := positivity) only [sqrt_mul, sqrt_div]
  --> ⊢ √2 * (√2 * √π) * (√↑(min (m + 1) 2) * (… / (√(gegenbauerNorm m (n.1 - m)) * (√2 * √π)) * node_phase (n.2 % 2) (↑m * φ))) = √(2 * ↑n.1 + 1) * (… * (√2 * √↑(min (m + 1) 2) / (√(2 * ↑n.1 + 1) * √(gegenbauerNorm m (n.1 - m))))) * node_phase (n.2 % 2) (↑m * φ)
  field

/-- **The addition theorem.** -/
theorem sum_node_harmonic_mul (l : ℕ) (θ θ' φ : ℝ) :
    ∑ m ∈ range (l + 1), node_harmonic m l θ * node_harmonic m l θ' * cos (m * φ) =
      legendre l (cos θ * cos θ' + sin θ * sin θ' * cos φ) := by
  have h := sum_realY_mul l (x := polarRotation θ φ Dir.up) (y := polarRotation θ' 0 Dir.up)
    (by simp) (by simp)
  --> h : ∑ m ∈ range (l + 1), ∑ t ∈ range 2, realY l m t ((polarRotation θ φ) ↑Dir.up) * realY l m t ((polarRotation θ' 0) ↑Dir.up) = (2 * ↑l + 1) / (4 * π) * legendre l ⟪(polarRotation θ φ) ↑Dir.up, (polarRotation θ' 0) ↑Dir.up⟫_ℝ
  rw [show ⟪polarRotation θ φ Dir.up, polarRotation θ' 0 Dir.up⟫_ℝ =
      cos θ * cos θ' + sin θ * sin θ' * cos φ by
    simp [inner_space, polarRotation_apply, polarRotationFun, Dir.up]; ring] at h
  --> h : … = (2 * ↑l + 1) / (4 * π) * legendre l (cos θ * cos θ' + sin θ * sin θ' * cos φ)
  refine mul_left_cancel₀ (by positivity) (.trans ?_ h)
  --> ⊢ (2 * ↑l + 1) / (4 * π) * … = ∑ m ∈ range (l + 1), ∑ t ∈ range 2, realY l m t ((polarRotation θ φ) ↑Dir.up) * realY l m t ((polarRotation θ' 0) ↑Dir.up)
  refine (mul_sum ..).trans (sum_congr rfl fun m hm => ?_)
  --> m : ℕ;  hm : m ∈ range (l + 1)  ⊢ (2 * ↑l + 1) / (4 * π) * (… * cos (↑m * φ)) = …
  have each (e) (he : e < 2) (θ φ) : realY l m e (polarRotation θ φ Dir.up) =
      √(2 * l + 1) * node_harmonic m l θ * node_phase e (m * φ) / √(4 * π) :=
    eq_div_of_mul_eq (by positivity) (by
      --> h : ∑ m ∈ range (l + 1), ∑ t ∈ range 2, realY l m t ((polarRotation θ✝ φ✝) ↑Dir.up) * … = (2 * ↑l + 1) / (4 * π) * legendre l (cos θ✝ * cos θ' + sin θ✝ * sin θ' * cos φ✝)
      --> e : ℕ;  he : e < 2
      --> ⊢ realY l m e ((polarRotation θ φ) ↑Dir.up) * √(4 * π) = √(2 * ↑l + 1) * node_harmonic m l θ * node_phase e (↑m * φ)
      simpa [tesseral, Nat.mul_add_div, Nat.div_eq_of_lt he, Nat.mod_eq_of_lt he,
          mem_range_succ_iff.1 hm, mul_comm (realY ..)] using
        tesseral_polarRotation (l, 2 * m + e) θ φ)
  rw [← sq_sqrt (by positivity : 0 ≤ (2 * l + 1) / (4 * π)), sqrt_div (by positivity)]
  --> ⊢ (√(2 * ↑l + 1) / √(4 * π)) ^ 2 * … = …
  simp [sum_range_succ, each, node_phase]
  --> ⊢ (√(2 * ↑l + 1) / (√4 * √π)) ^ 2 * … = √(2 * ↑l + 1) * node_harmonic m l θ * cos (↑m * φ) / (√4 * √π) * (√(2 * ↑l + 1) * node_harmonic m l θ' / (√4 * √π))
  ring

/-- The multipoles are orthonormal, except for high orders and the sine of order 0. -/
theorem inner_multipole (n k : ℕ × ℕ) :
    ⟪onDirs (multipole n), onDirs (multipole k)⟫_ℂ =
      if n = k ∧ n.2 / 2 ≤ n.1 ∧ n.2 ≠ 1 then 1 else 0 := by
  have real : ∫ ω, tesseral k ω * tesseral n ω ∂𝕊 =
      if n = k ∧ n.2 / 2 ≤ n.1 ∧ n.2 ≠ 1 then 1 else 0 := by
    rw [integral_dir fun ω => tesseral k ω * tesseral n ω]
    --> ⊢ (4 * π)⁻¹ • ∫ (x : Space), tesseral k x * tesseral n x ∂sphereMeasure = …
    simp only [tesseral, mul_mul_mul_comm _ (realY ..), integral_const_mul, ite_zero_mul_ite_zero]
    --> ⊢ (4 * π)⁻¹ • ((if k.2 / 2 ≤ k.1 ∧ n.2 / 2 ≤ n.1 then √(4 * π) * √(4 * π) else 0) * ∫ (a : Space), realY k.1 (k.2 / 2) (k.2 % 2) a * realY n.1 (n.2 / 2) (n.2 % 2) a ∂sphereMeasure) = …
    split
    --> h✝ : k.2 / 2 ≤ k.1 ∧ n.2 / 2 ≤ n.1  ⊢ (4 * π)⁻¹ • (√(4 * π) * √(4 * π) * …) = …
    next h =>
      --> h : k.2 / 2 ≤ k.1 ∧ n.2 / 2 ≤ n.1
      rw [integral_realY_mul h.1 h.2 (by omega) (by omega), mul_self_sqrt (by positivity),
        smul_eq_mul, inv_mul_cancel_left₀ (by positivity)]
      --> ⊢ (if k.1 = n.1 ∧ k.2 / 2 = n.2 / 2 ∧ k.2 % 2 = n.2 % 2 ∧ (k.2 / 2 = 0 → k.2 % 2 = 0) then 1 else 0) = …
      exact if_congr (by rw [Prod.ext_iff]; omega) rfl rfl
    --> h✝ : ¬(k.2 / 2 ≤ k.1 ∧ n.2 / 2 ≤ n.1)  ⊢ (4 * π)⁻¹ • (0 * …) = …
    · simp; /-> ⊢ n = k → n.2 / 2 ≤ n.1 → n.2 = 1 -/ grind
  refine (partialWave_apply ..).trans ?_
  --> ⊢ I ^ n.1 * ∫ (ω : Dir), (multipole k) ω * ↑(tesseral n ↑ω) ∂𝕊 = …
  simp only [multipole, ContinuousMap.coe_mk, mul_assoc, integral_const_mul, ← Complex.ofReal_mul,
    integral_complex_ofReal, real]
  --> ⊢ I ^ n.1 * ((-I) ^ k.1 * ↑(if n = k ∧ n.2 / 2 ≤ n.1 ∧ n.2 ≠ 1 then 1 else 0)) = …
  split <;> simp [*, ← mul_pow]

/-- A combination of orthogonal vectors, which are no longer than `a`. -/
theorem norm_combination_le {ι H : Type*} [NormedAddCommGroup H] [InnerProductSpace ℂ H]
    {s : Finset ι} {v : ι → H} {a : ℝ} (ha : 0 ≤ a) (le : ∀ i ∈ s, ‖v i‖ ≤ a)
    (h : ∀ i ∈ s, ∀ j ∈ s, j ≠ i → ⟪v j, v i⟫_ℂ = 0) (x : ι → ℂ) :
    ‖∑ i ∈ s, x i • v i‖ ≤ a * rss s x := by
  refine le_of_eq_of_le ?_
    (rss_le_mul (x := fun i => x i • v i) ha fun i hi => by grw [norm_smul, le i hi, mul_comm])
  --> ⊢ ‖∑ i ∈ s, x i • v i‖ = rss s fun i => x i • v i
  rw [norm_eq_sqrt_re_inner (𝕜 := ℂ), rss, inner_sum, map_sum]
  --> ⊢ √(∑ x_1 ∈ s, RCLike.re ⟪∑ i ∈ s, x i • v i, x x_1 • v x_1⟫_ℂ) = √(∑ i ∈ s, ‖x i • v i‖ ^ 2)
  congr! 2 with i hi
  --> i : ι;  hi : i ∈ s  ⊢ RCLike.re ⟪∑ i ∈ s, x i • v i, x i • v i⟫_ℂ = ‖x i • v i‖ ^ 2
  rw [sum_inner, sum_eq_single_of_mem i hi fun j hj ne => by
    --> j : ι;  hj : j ∈ s;  ne : j ≠ i  ⊢ ⟪x j • v j, x i • v i⟫_ℂ = 0
    simp [inner_smul_left, inner_smul_right, h i hi j hj ne], inner_self_eq_norm_sq]

theorem norm_multipole_le (n : ℕ × ℕ) : ‖onDirs (multipole n)‖ ≤ 1 := by
  rw [norm_eq_sqrt_re_inner (𝕜 := ℂ), inner_multipole]
  --> ⊢ √(RCLike.re (if n = n ∧ n.2 / 2 ≤ n.1 ∧ n.2 ≠ 1 then 1 else 0)) ≤ 1
  split <;> simp

/-- **Bessel's inequality.** -/
theorem rss_partialWave_le (s : Finset (ℕ × ℕ)) (f : C(Dir, ℂ)) :
    rss s (partialWave · f) ≤ ‖onDirs f‖ := by
  have h : IsModes fun i => onDirs (multipole i.unpair) :=
    ⟨fun i j ne => by
        --> i j : ℕ;  ne : i ≠ j
        --> ⊢ (fun i j => ⟪onDirs (multipole (Nat.unpair i)), onDirs (multipole (Nat.unpair j))⟫_ℂ = 0) i j
        simp [inner_multipole, show i.unpair ≠ j.unpair from Nat.pairEquiv.symm.injective.ne ne],
      fun i => by
        --> i : ℕ  ⊢ onDirs (multipole (Nat.unpair i)) = 0 ∨ ‖onDirs (multipole (Nat.unpair i))‖ = 1
        rw [← norm_eq_zero, norm_eq_sqrt_re_inner (𝕜 := ℂ), inner_multipole]
        --> ⊢ √(RCLike.re (if Nat.unpair i = Nat.unpair i ∧ (Nat.unpair i).2 / 2 ≤ (Nat.unpair i).1 ∧ (Nat.unpair i).2 ≠ 1 then 1 else 0)) = 0 ∨ √(RCLike.re (if Nat.unpair i = Nat.unpair i ∧ (Nat.unpair i).2 / 2 ≤ (Nat.unpair i).1 ∧ (Nat.unpair i).2 ≠ 1 then 1 else 0)) = 1
        split <;> simp⟩
  simpa [rss, partialWave, Function.uncurry] using h.rss_le (onDirs f) (s.map Nat.pairEquiv)

/-! ### Sources -/

/-- **Rayleigh's formula.** The angles are arbitrary. -/
theorem sourceWaves_polar (n : ℕ × ℕ) :
    sourceWaves q (polarRotation θ φ (onAxis r)) n =
      (rayleigh n.1 (q * r) * node_harmonic (n.2 / 2) n.1 θ *
        node_phase (n.2 % 2) ((n.2 / 2 : ℕ) * φ) : ℝ) := by
  have wave (x : Space) :
      ∫ ω, cis ⟪x, ω⟫_ℝ * tesseral n ω ∂𝕊 = I ^ n.1 * besselRed n.1 ‖x‖ * tesseral n x := by
    rw [integral_dir fun ω => cis ⟪x, ω⟫_ℝ * tesseral n ω]
    --> ⊢ (4 * π)⁻¹ • ∫ (x_1 : Space), cis ⟪x, x_1⟫_ℝ * ↑(tesseral n x_1) ∂sphereMeasure = …
    by_cases h : n.2 / 2 ≤ n.1 <;>
      simp [tesseral, h, mul_left_comm (cis _), integral_const_mul, integral_cis_mul_realY]
    --> h : n.2 / 2 ≤ n.1
    --> ⊢ (↑π)⁻¹ * 4⁻¹ * (↑√4 * ↑√π * (4 * ↑π * I ^ n.1 * ↑(besselRed n.1 ‖x‖) * ↑(realY n.1 (n.2 / 2) (n.2 % 2) x))) = I ^ n.1 * ↑(besselRed n.1 ‖x‖) * (↑√4 * ↑√π * ↑(realY n.1 (n.2 / 2) (n.2 % 2) x))
    field
  have h := wave (-(q * r) • polarRotation θ φ Dir.up)
  --> h : ∫ (ω : Dir), cis ⟪-(q * r) • (polarRotation θ φ) ↑Dir.up, ↑ω⟫_ℝ * ↑(tesseral n ↑ω) ∂𝕊 = I ^ n.1 * ↑(besselRed n.1 ‖-(q * r) • (polarRotation θ φ) ↑Dir.up‖) * ↑(tesseral n (-(q * r) • (polarRotation θ φ) ↑Dir.up))
  rw [tesseral_smul, tesseral_polarRotation, norm_smul, LinearIsometryEquiv.norm_map, Dir.norm,
    mul_one, norm_neg, norm_eq_abs,
    abs_by_cases (besselRed n.1 · = besselRed n.1 (q * r)) rfl
      (by simp only [besselRed, Complex.ofReal_neg, cbesselRed_neg]), neg_pow] at h
  --> h : … = I ^ n.1 * ↑(besselRed n.1 (q * r)) * ↑((-1) ^ n.1 * (q * r) ^ n.1 * (√(2 * ↑n.1 + 1) * node_harmonic (n.2 / 2) n.1 θ * node_phase (n.2 % 2) (↑(n.2 / 2) * φ)))
  rw [sourceWaves, partialWave_apply, show onAxis r = r • Dir.up.1 by ext; /-> i✝ : Fin 3  ⊢ (onAxis r).ofLp i✝ = (r • ↑Dir.up).ofLp i✝ -/ simp [onAxis, Dir.up]]
  --> ⊢ I ^ n.1 * ∫ (ω : Dir), (monopole q ((polarRotation θ φ) (r • ↑Dir.up))) ω * ↑(tesseral n ↑ω) ∂𝕊 = …
  simp only [monopole, ContinuousMap.coe_mk, map_smul, real_inner_smul_left, ← mul_assoc,
    ← neg_mul] at h ⊢
  --> h : ∫ (ω : Dir), cis (-q * r * ⟪(polarRotation θ φ) ↑Dir.up, ↑ω⟫_ℝ) * ↑(tesseral n ↑ω) ∂𝕊 = I ^ n.1 * ↑(besselRed n.1 (q * r)) * ↑((-1) ^ n.1 * (q * r) ^ n.1 * √(2 * ↑n.1 + 1) * node_harmonic (n.2 / 2) n.1 θ * …)
  --> ⊢ I ^ n.1 * ∫ (ω : Dir), cis (-q * r * ⟪(polarRotation θ φ) ↑Dir.up, ↑ω⟫_ℝ) * ↑(tesseral n ↑ω) ∂𝕊 = …
  have : I ^ n.1 * I ^ n.1 * (-1) ^ n.1 = 1 := by simp [← mul_pow]
  rw [h, rayleigh, bessel]; push_cast; /-> ⊢ I ^ n.1 * (I ^ n.1 * ↑(besselRed n.1 (q * r)) * ((-1) ^ n.1 * (↑q * ↑r) ^ n.1 * ↑√(2 * ↑n.1 + 1) * ↑(node_harmonic (n.2 / 2) n.1 θ) * ↑(node_phase (n.2 % 2) (↑(n.2 / 2) * φ)))) = ↑√(2 * ↑n.1 + 1) * ((↑q * ↑r) ^ n.1 * ↑(besselRed n.1 (q * r))) * ↑(node_harmonic (n.2 / 2) n.1 θ) * ↑(node_phase (n.2 % 2) (↑(n.2 / 2) * φ)) -/ grind

theorem conj_sourceWaves_neg (x : Space) (n : ℕ × ℕ) :
    conj (sourceWaves q (-x) n) = (-1) ^ n.1 * sourceWaves q x n := by
  simp [sourceWaves, partialWave_apply, ← integral_conj, monopole, ← mul_assoc, ← mul_pow, conj_cis]

theorem rss_sourceWaves_le (x : Space) (s : Finset (ℕ × ℕ)) : rss s (sourceWaves q x) ≤ 1 :=
  (rss_partialWave_le ..).trans
    (le_of_sq_le_sq (by rw [norm_onDirs_sq]; simp [monopole]) one_pos.le)

/-- The even moments of a component along a random direction. -/
theorem mean_inner_pow (x : Space) (p : ℕ) :
    ∫ ω, ⟪x, ω⟫_ℝ ^ (2 * p) ∂𝕊 = ‖x‖ ^ (2 * p) / (2 * p + 1) := by
  obtain ⟨n, e⟩ := exists_dir x
  --> n : Dir;  e : ‖x‖ • ↑n = x
  have h := integral_dir_inner (f := fun c => ((‖x‖ * c) ^ (2 * p) : ℝ)) (by fun_prop) n
  --> h : ∫ (n_1 : Dir), ↑((‖x‖ * ⟪↑n, ↑n_1⟫_ℝ) ^ (2 * p)) ∂𝕊 = ∫ (c : ℝ), ↑((‖x‖ * c) ^ (2 * p)) ∂heightMeasure
  rw [← Math.ofReal_intervalMean, integral_complex_ofReal, Complex.ofReal_inj] at h
  --> h : ∫ (x_1 : Dir), (‖x‖ * ⟪↑n, ↑x_1⟫_ℝ) ^ (2 * p) ∂𝕊 = intervalMean fun c => (‖x‖ * c) ^ (2 * p)
  simp only [← real_inner_smul_left, e] at h
  --> h : ∫ (x_1 : Dir), ⟪x, ↑x_1⟫_ℝ ^ (2 * p) ∂𝕊 = intervalMean fun c => (‖x‖ * c) ^ (2 * p)
  simp [h, Math.intervalMean, mul_pow, pow_succ]
  --> ⊢ ‖x‖ ^ (2 * p) * ((1 + 1) / (2 * ↑p + 1)) / 2 = ‖x‖ ^ (2 * p) / (2 * ↑p + 1)
  ring

/-- The partial waves of a source change slowly with its place. The constant is just above
`1 / √3`. -/
theorem rss_sourceWaves_sub_le (x y : Space) (s : Finset (ℕ × ℕ)) :
    rss s (sourceWaves q x - sourceWaves q y) ≤ 0.58 * |q| * ‖x - y‖ := by
  simp only [Pi.sub_def, sourceWaves, ← map_sub]
  --> ⊢ (rss s fun i => (partialWave i) (monopole q x - monopole q y)) ≤ 0.58 * |q| * ‖x - y‖
  refine (rss_partialWave_le ..).trans (le_of_sq_le_sq ?_ (by positivity))
  --> ⊢ ‖onDirs (monopole q x - monopole q y)‖ ^ 2 ≤ (0.58 * |q| * ‖x - y‖) ^ 2
  grw [norm_onDirs_sq, integral_mono (g := fun ω : Dir => ⟪q • (x - y), ω⟫_ℝ ^ (2 * 1))
    integrable_dirs integrable_dirs fun ω => ?_, mean_inner_pow]
  --> ⊢ ‖q • (x - y)‖ ^ (2 * 1) / (2 * ↑1 + 1) ≤ (0.58 * |q| * ‖x - y‖) ^ 2
  · norm_num [norm_smul]; /-> ⊢ (|q| * ‖x - y‖) ^ 2 / 3 ≤ (29 / 50 * |q| * ‖x - y‖) ^ 2 -/ linarith [sq_nonneg (|q| * ‖x - y‖)]
  --> ω : Dir  ⊢ ‖(monopole q x - monopole q y) ω‖ ^ 2 ≤ (fun ω => ⟪q • (x - y), ↑ω⟫_ℝ ^ (2 * 1)) ω
  · refine (pow_le_pow_left₀ (norm_nonneg _) (norm_cis_sub_cis_le ..) 2).trans_eq ?_
    --> ⊢ |-(q * ⟪x, ↑ω⟫_ℝ) - -(q * ⟪y, ↑ω⟫_ℝ)| ^ 2 = (fun ω => ⟪q • (x - y), ↑ω⟫_ℝ ^ (2 * 1)) ω
    simp only [sq_abs, real_inner_smul_left, inner_sub_left]
    --> ⊢ (-(q * ⟪x, ↑ω⟫_ℝ) - -(q * ⟪y, ↑ω⟫_ℝ)) ^ 2 = (q * (⟪x, ↑ω⟫_ℝ - ⟪y, ↑ω⟫_ℝ)) ^ (2 * 1)
    ring

/-- The overlap of two sources. -/
theorem inner_monopole (x y : Space) :
    ⟪onDirs (monopole q x), onDirs (monopole q y)⟫_ℂ = sinc (q * ‖x - y‖) := by
  obtain ⟨n, e⟩ := exists_dir (x - y)
  --> n : Dir;  e : ‖x - y‖ • ↑n = x - y
  have h := integral_dir_inner (f := fun c => cis (q * (‖x - y‖ * c))) (by fun_prop) n
  --> h : ∫ (n_1 : Dir), cis (q * (‖x - y‖ * ⟪↑n, ↑n_1⟫_ℝ)) ∂𝕊 = ∫ (c : ℝ), cis (q * (‖x - y‖ * c)) ∂heightMeasure
  simp only [← real_inner_smul_left _ _ ‖x - y‖, e] at h
  --> h : ∫ (n : Dir), cis (q * ⟪x - y, ↑n⟫_ℝ) ∂𝕊 = ∫ (c : ℝ), cis (q * (‖x - y‖ * c)) ∂heightMeasure
  refine (inner_onDirs ..).trans (.trans ?_ (h.trans ?_))
  --> ⊢ ∫ (ω : Dir), (starRingEnd ℂ) ((monopole q x) ω) * (monopole q y) ω ∂𝕊 = ∫ (n : Dir), cis (q * ⟪x - y, ↑n⟫_ℝ) ∂𝕊
  · simp [monopole, cis, ← Complex.exp_conj, ← Complex.exp_add, inner_sub_left]
    --> ⊢ ∫ (ω : Dir), Complex.exp (↑q * ↑⟪x, ↑ω⟫_ℝ * I + -(↑q * ↑⟪y, ↑ω⟫_ℝ * I)) ∂𝕊 = ∫ (n : Dir), Complex.exp (↑q * (↑⟪x, ↑n⟫_ℝ - ↑⟪y, ↑n⟫_ℝ) * I) ∂𝕊
    congr! 3; /-> ⊢ ↑q * ↑⟪x, ↑x✝⟫_ℝ * I + -(↑q * ↑⟪y, ↑x✝⟫_ℝ * I) = ↑q * (↑⟪x, ↑x✝⟫_ℝ - ↑⟪y, ↑x✝⟫_ℝ) * I -/ ring
  --> ⊢ ∫ (c : ℝ), cis (q * (‖x - y‖ * c)) ∂heightMeasure = ↑(sinc (q * ‖x - y‖))
  simp only [← mul_assoc, sinc]
  --> ⊢ ∫ (c : ℝ), cis (q * ‖x - y‖ * c) ∂heightMeasure = ↑(if q * ‖x - y‖ = 0 then 1 else sin (q * ‖x - y‖) / (q * ‖x - y‖))
  split_ifs with zero
  --> zero : q * ‖x - y‖ = 0  ⊢ ∫ (c : ℝ), cis (q * ‖x - y‖ * c) ∂heightMeasure = ↑1
  · simp [zero, cis]
  --> zero : ¬q * ‖x - y‖ = 0
  --> ⊢ ∫ (c : ℝ), cis (q * ‖x - y‖ * c) ∂heightMeasure = ↑(sin (q * ‖x - y‖) / (q * ‖x - y‖))
  · rw [← mul_bessel_zero, mul_div_cancel_left₀ _ zero]
    --> ⊢ ∫ (c : ℝ), cis (q * ‖x - y‖ * c) ∂heightMeasure = ↑(bessel 0 (q * ‖x - y‖))
    simpa [legendre, gegenbauer] using Math.integral_legendre_mul_cis 0 (q * ‖x - y‖)

/-! ### Motions -/

/-- A motion takes a source along. -/
theorem transportWaves_monopole (x : Space) :
    transportWaves q g (monopole q x) = monopole q (g x) := by
  ext ω
  --> ω : Dir  ⊢ ((transportWaves q g) (monopole q x)) ω = (monopole q (g x)) ω
  have : g.linearIsometryEquiv x = g x - g 0 := by simpa using g.map_vsub x 0
  simp [transportWaves, rotateDirs, monopole, cis, ← Complex.exp_add,
    ← LinearIsometryEquiv.inner_map_eq_flip, this, inner_sub_left]
  --> ⊢ Complex.exp (-(↑q * ↑⟪g 0, ↑ω⟫_ℝ * I) + -(↑q * (↑⟪g x, ↑ω⟫_ℝ - ↑⟪g 0, ↑ω⟫_ℝ) * I)) = Complex.exp (-(↑q * ↑⟪g x, ↑ω⟫_ℝ * I))
  ring_nf

theorem norm_transportWaves (f : C(Dir, ℂ)) : ‖onDirs (transportWaves q g f)‖ = ‖onDirs f‖ := by
  rw [← sq_eq_sq₀ (norm_nonneg _) (norm_nonneg _), norm_onDirs_sq, norm_onDirs_sq]
  --> ⊢ ∫ (ω : Dir), ‖((transportWaves q g) f) ω‖ ^ 2 ∂𝕊 = ∫ (ω : Dir), ‖f ω‖ ^ 2 ∂𝕊
  simpa [transportWaves, rotateDirs, monopole] using integral_dir_comp g.linearIsometryEquiv.symm
    fun x => if h : ‖x‖ = 1 then ‖f ⟨x, by simpa⟩‖ ^ 2 else 0

end Jellium.Sharp.HigherOrder

end

end Jellium.Upper.Sharp.HigherOrder.SourceWaves

section Jellium.Upper.Sharp.HigherOrder.Comb

/-!
# The overlap of two functions of the basis, by Gauss's rule

By Plancherel's theorem it is an integral over the wave number, of two polynomials times the overlap
of two multipoles. That is entire, and grows at a rate given by the distance between them.

A *comb* is the rule on one panel of wave numbers, and its *teeth* are the rule's nodes
(`Combs.py`). A partial wave `a` has the degree `a.1` and the order `a.2 / 2`, with a sine if `a.2`
is odd. The main statements are `inner_transport_basisTerm` and `CombChecks.norm_inner_sub_le`.
-/

open MeasureTheory Real Finset Numerics Jellium.Math Jellium.Kick Jellium.Dipoles Jellium.Sharp.Sea
open Complex (I)
open scoped Shortcuts ComplexConjugate InnerProductSpace

noncomputable section

namespace Jellium.Sharp.HigherOrder

/-- The overlap of a real harmonic with a moved one, at the wave number `q`. -/
def crosstalk (g : RigidMotion) (a b : ℕ × ℕ) (q : ℝ) : ℂ :=
  ∫ ω, tesseral a ω * tesseral b (g.linearIsometryEquiv.symm ω) * monopole q (g 0) ω ∂𝕊

/-- Term `n` of the partial wave `a`, on panel `c`. -/
def basisTerm (c : ℕ) (a : ℕ × ℕ) (n : ℕ) : Orbital := realBasis c a.1 n (a.2 / 2) (a.2 % 2)

/-- The assertions of `Combs.py` and of Gauss's rules. -/
structure CombChecks : Prop where
  gauss : ∀ q < sea_rules, IsGauss q
  combs : (∀ p < node_end 1, |node_profile p| ≤ 1) ∧
    ∀ comb < node_items shelfNodes,
      node_gauss comb < sea_rules ∧ 0 < node_eta comb ∧ node_comb_terms comb ≤ 512

variable {c c' l n k i j s comb cap rule : ℕ} {a b : ℕ × ℕ} {g : RigidMotion} {q η : ℝ}

/-! ### Plancherel's theorem -/

/-- The Fourier transform of a term. -/
theorem exists_hasHat_basisTerm (h : a.2 / 2 ≤ a.1) (c n : ℕ) :
    ∃ F, HasHat (basisTerm c a n) F ∧
      ∀ q > 0, ∀ ω : Space, ‖ω‖ = 1 →
        F (-q • ω) = (√1.5 / (4 * π) * ((panel c).indicator (sea_profile c a.1 n) q / q) *
          tesseral a ω : ℝ) := by
  simp only [basisTerm, tesseral, h, ite_true]
  --> ⊢ ∃ F, HasHat (realBasis c a.1 n (a.2 / 2) (a.2 % 2)) F ∧ ∀ q > 0, ∀ (ω : Space), ‖ω‖ = 1 → F (-q • ω) = ↑(… * (√(4 * π) * realY a.1 (a.2 / 2) (a.2 % 2) ω))
  generalize a.2 / 2 = m at *
  --> m : ℕ;  h : m ≤ a.1
  --> ⊢ ∃ F, HasHat (realBasis c a.1 n m (a.2 % 2)) F ∧ ∀ q > 0, ∀ (ω : Space), ‖ω‖ = 1 → F (-q • ω) = ↑(… * (√(4 * π) * realY a.1 m (a.2 % 2) ω))
  have two := HasHat.sum (s := range 2) fun i _ =>
    (hasHat_basis (c := c) (j := n) (l := a.1) (m := (-1) ^ i * m) (by simpa [Int.natAbs_mul])).smul
      (((-1) ^ (a.2 % 2)) ^ i)
  --> two : HasHat (∑ i ∈ range 2, ((-1) ^ (a.2 % 2)) ^ i • basis c a.1 n ((-1) ^ i * ↑m)) fun k => ∑ i ∈ range 2, ((-1) ^ (a.2 % 2)) ^ i * panelHat c a.1 ((-1) ^ i * ↑m) (sea_profile c a.1 n) k
  simp only [sum_range_succ, sum_range_zero, pow_zero, pow_one, one_smul, one_mul, neg_mul,
    zero_add] at two
  --> two : HasHat (basis c a.1 n ↑m + (-1) ^ (a.2 % 2) • basis c a.1 n (-↑m)) fun k => panelHat c a.1 (↑m) (sea_profile c a.1 n) k + (-1) ^ (a.2 % 2) * panelHat c a.1 (-↑m) (sea_profile c a.1 n) k
  refine ⟨_, two.smul _, fun q hq ω unit => ?_⟩
  --> q : ℝ;  hq : q > 0;  ω : Space;  unit : ‖ω‖ = 1
  --> ⊢ ↑√↑(min (m + 1) 2) / 2 * (-I) ^ (a.2 % 2) * (panelHat c a.1 (↑m) (sea_profile c a.1 n) (-q • ω) + (-1) ^ (a.2 % 2) * panelHat c a.1 (-↑m) (sea_profile c a.1 n) (-q • ω)) = …
  have each (k : ℤ) (hk : k.natAbs ≤ a.1) (p) : panelHat c a.1 k p (-q • ω) =
      (√1.5 / (4 * π) * ((panel c).indicator p q / q) : ℝ) * sphY a.1 k ω := by
    have : (-1 : ℂ) ^ a.1 * (-1) ^ a.1 = 1 := by simp [← mul_pow]
    rw [← mul_neg_one, mul_smul, panelHat_smul hq ⟨(-1 : ℝ) • ω, by simpa⟩, sphY_smul hk]
    --> ⊢ ↑((-1) ^ a.1 * (√1.5 / (4 * π)) * ((panel c).indicator p q / q)) * (↑(-1) ^ a.1 * sphY a.1 k ω) = …
    push_cast; /-> ⊢ (-1) ^ a.1 * (↑√1.5 / (4 * ↑π)) * (↑((panel c).indicator p q) / ↑q) * ((-1) ^ a.1 * sphY a.1 k ω) = ↑√1.5 / (4 * ↑π) * (↑((panel c).indicator p q) / ↑q) * sphY a.1 k ω -/ grind
  have copies : √(min (m + 1) 2 : ℕ) = if m = 0 then 1 else √2 := by cases m <;> simp
  rw [each m h, each (-m) (by simpa), sphY, sphY, solidY_neg_order, realY, ← copies]
  --> ⊢ … * (↑(√1.5 / (4 * π) * …) * (↑√(4 * π) * solidY a.1 (↑m) ω) + (-1) ^ (a.2 % 2) * (↑(√1.5 / (4 * π) * ((panel c).indicator (sea_profile c a.1 n) q / q)) * (↑√(4 * π) * (starRingEnd ℂ) (solidY a.1 (↑m) ω)))) = ↑(√1.5 / (4 * π) * ((panel c).indicator (sea_profile c a.1 n) q / q) * (√(4 * π) * (√↑(min (m + 1) 2) * if a.2 % 2 = 0 then (solidY a.1 (↑m) ω).re else (solidY a.1 (↑m) ω).im)))
  rcases a.2.mod_two_eq_zero_or_one with e | e <;>
    simp [e, Complex.re_eq_add_conj, Complex.im_eq_sub_conj, div_eq_mul_inv] <;> ring

/-- The overlap of a term with a moved one is an integral over their common panel, since a motion
doesn't mix the wave numbers. -/
theorem inner_transport_basisTerm (ha : a.2 / 2 ≤ a.1) (hb : b.2 / 2 ≤ b.1) (hc : c % 2 = c' % 2) :
    ⟪basisTerm c a n, transport g (basisTerm c' b k)⟫_ℂ =
      if c = c' then
        (∫ q in panel c, sea_profile c a.1 n q * sea_profile c' b.1 k q * crosstalk g a b q) / 2
      else 0 := by
  obtain ⟨F, hF, eF⟩ := exists_hasHat_basisTerm ha c n
  --> F : Space → ℂ;  hF : HasHat (basisTerm c a n) F
  --> eF : ∀ q > 0, ∀ (ω : Space), ‖ω‖ = 1 → F (-q • ω) = ↑(√1.5 / (4 * π) * ((panel c).indicator (sea_profile c a.1 n) q / q) * tesseral a ω)
  obtain ⟨G, hG, eG⟩ := exists_hasHat_basisTerm hb c' k
  --> G : Space → ℂ;  hG : HasHat (basisTerm c' b k) G
  --> eG : ∀ q > 0, ∀ (ω : Space), ‖ω‖ = 1 → G (-q • ω) = ↑(√1.5 / (4 * π) * ((panel c').indicator (sea_profile c' b.1 k) q / q) * tesseral b ω)
  replace hG := Synth.hasHat_transport hG g
  --> hG : HasHat ((transport g) (basisTerm c' b k)) fun k => fourierWave (-g 0) k * G ((AffineIsometryEquiv.linearIsometryEquiv g).symm k)
  refine (hF.inner hG).trans
    ((congrArg _ (integral_polar (hF.memLp.star.integrable_mul hG.memLp)).2).trans ?_)
  --> ⊢ 4 * ↑π / 3 * (4 * π) • ∫ (r : ℝ) in Set.Ioi 0, r ^ 2 • ∫ (n : Dir), (star F * fun k => fourierWave (-g 0) k * G ((AffineIsometryEquiv.linearIsometryEquiv g).symm k)) (r • ↑n) ∂𝕊 = …
  rw [setIntegral_congr_fun
    (g := fun q => (√1.5 ^ 2 : ℝ) / (16 * π ^ 2) * (panel c ∩ panel c').indicator
      (fun q => sea_profile c a.1 n q * sea_profile c' b.1 k q * crosstalk g a b q) q)
    measurableSet_Ioi fun q (hq : 0 < q) => ?_]
  --> ⊢ 4 * ↑π / 3 * (4 * π) • ∫ (x : ℝ) in Set.Ioi 0, ↑(√1.5 ^ 2) / (16 * ↑π ^ 2) * (panel c ∩ panel c').indicator (fun q => …) x ∂volume = if c = c' then (∫ (q : ℝ) in panel c, ↑(sea_profile c a.1 n q) * ↑(sea_profile c' b.1 k q) * crosstalk g a b q) / 2 else 0
  · rw [integral_const_mul, setIntegral_indicator (measurableSet_panel.inter measurableSet_panel),
      ← Set.inter_assoc, Set.inter_eq_right.2 panel_subset, sq_sqrt (by norm_num)]
    --> ⊢ 4 * ↑π / 3 * (4 * π) • (↑1.5 / (16 * ↑π ^ 2) * ∫ (x : ℝ) in panel c ∩ panel c', ↑(sea_profile c a.1 n x) * ↑(sea_profile c' b.1 k x) * crosstalk g a b x ∂volume) = …
    split_ifs with e
    --> e : c = c'
    --> ⊢ … = (∫ (x : ℝ) in panel c, ↑(sea_profile c a.1 n x) * ↑(sea_profile c' b.1 k x) * crosstalk g a b x) / 2
    · rw [e, Set.inter_self]; push_cast [Complex.real_smul]; /-> ⊢ 4 * ↑π / 3 * (4 * ↑π * (1.5 / (16 * ↑π ^ 2) * ∫ (x : ℝ) in panel c', ↑(sea_profile c' a.1 n x) * ↑(sea_profile c' b.1 k x) * crosstalk g a b x ∂volume)) = (∫ (x : ℝ) in panel c', ↑(sea_profile c' a.1 n x) * ↑(sea_profile c' b.1 k x) * crosstalk g a b x) / 2 -/ field
    --> e : ¬c = c'
    --> ⊢ 4 * ↑π / 3 * (4 * π) • (↑1.5 / (16 * ↑π ^ 2) * ∫ (x : ℝ) in panel c ∩ panel c', ↑(sea_profile c a.1 n x) * ↑(sea_profile c' b.1 k x) * crosstalk g a b x ∂volume) = 0
    · rw [panel, panel, Set.Ioo_inter_Ioo, Set.Ioo_eq_empty (by norm_cast; omega)]; /-> ⊢ 4 * ↑π / 3 * (4 * π) • (↑1.5 / (16 * ↑π ^ 2) * ∫ (x : ℝ) in ∅, … ∂volume) = 0 -/ simp
  -- On the sphere of radius `q`, the integral over the directions is `crosstalk`.
  --> q : ℝ;  hq : 0 < q
  --> ⊢ q ^ 2 • ∫ (n : Dir), … (q • ↑n) ∂𝕊 = (fun q => ↑(√1.5 ^ 2) / (16 * ↑π ^ 2) * (panel c ∩ panel c').indicator (fun q => …) q) q
  rw [← integral_dir_neg_smul]
  --> ⊢ q ^ 2 • ∫ (n : Dir), … (-q • ↑n) ∂𝕊 = …
  simp only [Pi.mul_apply, Pi.star_apply, map_smul, eF q hq, eG q hq, LinearIsometryEquiv.norm_map,
    Dir.norm]
  --> ⊢ q ^ 2 • ∫ (n_1 : Dir), star ↑(√1.5 / (4 * π) * ((panel c).indicator (sea_profile c a.1 n) q / q) * tesseral a ↑n_1) * (fourierWave (-g 0) (-q • ↑n_1) * ↑(√1.5 / (4 * π) * ((panel c').indicator (sea_profile c' b.1 k) q / q) * tesseral b (… ↑n_1))) ∂𝕊 = …
  by_cases on : q ∈ panel c ∧ q ∈ panel c'
  swap
  --> on : ¬(q ∈ panel c ∧ q ∈ panel c')
  · rcases not_and_or.1 on with off | off <;> simp [off]
  --> on : q ∈ panel c ∧ q ∈ panel c'
  simp only [Set.indicator_of_mem, on, Set.mem_inter_iff, and_self, crosstalk, Complex.real_smul,
    ← integral_const_mul]
  --> ⊢ ∫ (a_1 : Dir), ↑(q ^ 2) * (star ↑(√1.5 / (4 * π) * (sea_profile c a.1 n q / q) * tesseral a ↑a_1) * (fourierWave (-g 0) (-q • ↑a_1) * ↑(√1.5 / (4 * π) * (sea_profile c' b.1 k q / q) * tesseral b (… ↑a_1)))) ∂𝕊 = ∫ (a_1 : Dir), ↑(√1.5 ^ 2) / (16 * ↑π ^ 2) * (… * (↑(tesseral a ↑a_1) * ↑(tesseral b ((AffineIsometryEquiv.linearIsometryEquiv g).symm ↑a_1)) * (monopole q (g 0)) a_1)) ∂𝕊
  have := Complex.ofReal_ne_zero.2 hq.ne'
  --> this : ↑q ≠ 0
  congr! 2 with ω
  --> ω : Dir
  --> ⊢ ↑(q ^ 2) * (star ↑(… * tesseral a ↑ω) * (fourierWave (-g 0) (-q • ↑ω) * ↑(… * tesseral b (… ↑ω)))) = ↑(√1.5 ^ 2) / (16 * ↑π ^ 2) * (… * (↑(tesseral a ↑ω) * ↑(tesseral b (… ↑ω)) * (monopole q (g 0)) ω))
  simp [fourierWave, monopole, cis, inner_smul_right]
  --> ⊢ ↑q ^ 2 * (↑√1.5 / (4 * ↑π) * (↑(sea_profile c a.1 n q) / ↑q) * ↑(tesseral a ↑ω) * (Complex.exp (-(↑q * ↑⟪g 0, ↑ω⟫_ℝ * I)) * (↑√1.5 / (4 * ↑π) * (↑(sea_profile c' b.1 k q) / ↑q) * …))) = ↑√1.5 ^ 2 / (16 * ↑π ^ 2) * (↑(sea_profile c a.1 n q) * ↑(sea_profile c' b.1 k q) * (↑(tesseral a ↑ω) * ↑(tesseral b ((AffineIsometryEquiv.linearIsometryEquiv g).symm ↑ω)) * Complex.exp (-(↑q * ↑⟪g 0, ↑ω⟫_ℝ * I))))
  field

theorem crosstalk_eq :
    crosstalk g a b q =
      (-I) ^ a.1 * I ^ b.1 * partialWave a (transportWaves q g (multipole b)) := by
  simp only [partialWave_apply, ← integral_const_mul, crosstalk]
  --> ⊢ ∫ (ω : Dir), ↑(tesseral a ↑ω) * ↑(tesseral b ((AffineIsometryEquiv.linearIsometryEquiv g).symm ↑ω)) * (monopole q (g 0)) ω ∂𝕊 = ∫ (a_1 : Dir), (-I) ^ a.1 * I ^ b.1 * (I ^ a.1 * (… a_1 * ↑(tesseral a ↑a_1))) ∂𝕊
  congr! 2 with ω
  --> x✝ : Dir
  --> ⊢ ↑(tesseral a ↑x✝) * ↑(tesseral b (… ↑x✝)) * (monopole q (g 0)) x✝ = (-I) ^ a.1 * I ^ b.1 * (I ^ a.1 * (… x✝ * ↑(tesseral a ↑x✝)))
  have one (l : ℕ) : (-I) ^ l * I ^ l = 1 := by simp [← mul_pow]
  simp [transportWaves, rotateDirs, multipole]
  --> ⊢ … = (-I) ^ a.1 * I ^ b.1 * (I ^ a.1 * ((monopole q (g 0)) x✝ * ((-I) ^ b.1 * ↑(tesseral b ((AffineIsometryEquiv.linearIsometryEquiv g).symm ↑x✝))) * ↑(tesseral a ↑x✝)))
  grind [one a.1, one b.1]

/-- With the parity of the profiles, this makes our integrands in the sea even. -/
theorem crosstalk_neg : crosstalk g a b (-q) = (-1) ^ (a.1 + b.1) * crosstalk g a b q := by
  have := integral_dir_neg_smul
    (fun ω => tesseral a ω * tesseral b (g.linearIsometryEquiv.symm ω) * cis (-(-q * ⟪g 0, ω⟫_ℝ))) 1
  --> this : ∫ (n : Dir), ↑(tesseral a (-1 • ↑n)) * ↑(tesseral b ((AffineIsometryEquiv.linearIsometryEquiv g).symm (-1 • ↑n))) * cis (-(-q * ⟪g 0, -1 • ↑n⟫_ℝ)) ∂𝕊 = ∫ (n : Dir), ↑(tesseral a (1 • ↑n)) * ↑(tesseral b ((AffineIsometryEquiv.linearIsometryEquiv g).symm (1 • ↑n))) * cis (-(-q * ⟪g 0, 1 • ↑n⟫_ℝ)) ∂𝕊
  simp only [one_smul, map_smul, tesseral_smul] at this
  --> this : ∫ (n : Dir), ↑((-1) ^ a.1 * tesseral a ↑n) * ↑((-1) ^ b.1 * tesseral b (… ↑n)) * cis (-(-q * ⟪g 0, -1 • ↑n⟫_ℝ)) ∂𝕊 = ∫ (n : Dir), ↑(tesseral a ↑n) * ↑(tesseral b (… ↑n)) * cis (-(-q * ⟪g 0, ↑n⟫_ℝ)) ∂𝕊
  refine this.symm.trans (.trans ?_ (integral_const_mul ..))
  --> ⊢ ∫ (n : Dir), ↑((-1) ^ a.1 * tesseral a ↑n) * ↑((-1) ^ b.1 * tesseral b ((AffineIsometryEquiv.linearIsometryEquiv g).symm ↑n)) * cis (-(-q * ⟪g 0, -1 • ↑n⟫_ℝ)) ∂𝕊 = ∫ (a_1 : Dir), (-1) ^ (a.1 + b.1) * (↑(tesseral a ↑a_1) * ↑(tesseral b ((AffineIsometryEquiv.linearIsometryEquiv g).symm ↑a_1)) * (monopole q (g 0)) a_1) ∂𝕊
  congr! 2 with ω
  --> x✝ : Dir
  --> ⊢ ↑((-1) ^ a.1 * tesseral a ↑x✝) * ↑((-1) ^ b.1 * tesseral b (… ↑x✝)) * cis (-(-q * ⟪g 0, -1 • ↑x✝⟫_ℝ)) = (-1) ^ (a.1 + b.1) * (↑(tesseral a ↑x✝) * ↑(tesseral b (… ↑x✝)) * (monopole q (g 0)) x✝)
  simp [monopole]; /-> ⊢ (-1) ^ a.1 * ↑(tesseral a ↑x✝) * ((-1) ^ b.1 * …) * cis (-(q * ⟪g 0, ↑x✝⟫_ℝ)) = (-1) ^ (a.1 + b.1) * (↑(tesseral a ↑x✝) * ↑(tesseral b ((AffineIsometryEquiv.linearIsometryEquiv g).symm ↑x✝)) * cis (-(q * ⟪g 0, ↑x✝⟫_ℝ))) -/ ring

@[fun_prop] theorem continuous_crosstalk : Continuous (crosstalk g a b) := by
  unfold crosstalk
  --> ⊢ Continuous fun q => ∫ (ω : Dir), ↑(tesseral a ↑ω) * ↑(tesseral b ((AffineIsometryEquiv.linearIsometryEquiv g).symm ↑ω)) * (monopole q (g 0)) ω ∂𝕊
  rw [← Measure.restrict_univ (μ := 𝕊)]
  --> ⊢ Continuous fun q => ∫ (ω : Dir) in Set.univ, … ∂𝕊
  exact continuous_parametric_integral_of_continuous (by dsimp [monopole]; fun_prop) isCompact_univ

/-! ### Growth off the real axis -/

/-- The overlap is a mean of plane waves, which grow at a rate given by the distance. -/
theorem hasExpType_crosstalk {R : ℝ} (hη : 0 < η) (hg : ‖g 0‖ ≤ R) :
    HasExpType η (R * (sinh η / η)) 1 fun θ => crosstalk g a b (q + cos θ) := by
  have unit (a) (U : Space ≃ₗᵢ[ℝ] Space) : NormLe 𝕊 (fun ω => tesseral a (U ω)) 1 := by
    refine (NormLe.of_sq_le (a := 1) (F := fun ω : Dir => tesseral a (U ω) ^ 2) (by fun_prop)
      integrable_dirs (by simp) ?_).mono (by simp)
    --> ⊢ ∫ (x : Dir), tesseral a (U ↑x) ^ 2 ∂𝕊 ≤ 1
    have := pow_le_one₀ (n := 2) (norm_nonneg _) (norm_multipole_le a)
    --> this : ‖onDirs (multipole a)‖ ^ 2 ≤ 1
    rw [norm_onDirs_sq] at this
    --> this : ∫ (ω : Dir), ‖(multipole a) ω‖ ^ 2 ∂𝕊 ≤ 1
    simpa [multipole, integral_dir_comp U (tesseral a · ^ 2)]
  have A := unit a (.refl ..)
  --> A : NormLe 𝕊 (fun ω => ↑(tesseral a ((LinearIsometryEquiv.refl ℝ Space) ↑ω))) 1
  have B := unit b g.linearIsometryEquiv.symm
  --> B : NormLe 𝕊 (fun ω => ↑(tesseral b ((AffineIsometryEquiv.linearIsometryEquiv g).symm ↑ω))) 1
  refine (HasExpType.integral hη (.of_forall fun ω => ?_)
    (fun _ => Continuous.measurable (by fun_prop)) (A.integrable_mul B).norm).mono le_rfl
    ((A.integral_norm_mul_le B).trans (by simp))
  --> ω : Dir
  --> ⊢ HasExpType η (R * (sinh η / η)) ‖↑(tesseral a ((LinearIsometryEquiv.refl ℝ Space) ↑ω)) * ↑(tesseral b ((AffineIsometryEquiv.linearIsometryEquiv g).symm ↑ω))‖ fun θ => ↑(tesseral a ↑ω) * ↑(tesseral b ((AffineIsometryEquiv.linearIsometryEquiv g).symm ↑ω)) * (monopole (q + cos θ) (g 0)) ω
  refine .mono (.const_mul (((Synth.hasExpType_axialWave hη ((ω.abs_inner_le _).trans hg)).const_mul
    (norm_cis (-(q * ⟪g 0, ω⟫_ℝ))).le).congr fun θ => ?_) le_rfl) le_rfl (by simp)
  --> θ : ℝ
  --> ⊢ cis (-(q * ⟪g 0, ↑ω⟫_ℝ)) * Synth.axialWave (⟪g 0, ↑ω⟫_ℝ) (cos θ) = (monopole (q + cos θ) (g 0)) ω
  simp [monopole, cis, Synth.axialWave, ← Complex.exp_add]
  --> ⊢ Complex.exp (-(↑q * ↑⟪g 0, ↑ω⟫_ℝ * I) + -(↑⟪g 0, ↑ω⟫_ℝ * (Complex.cos ↑θ * I))) = Complex.exp (-((↑q + Complex.cos ↑θ) * ↑⟪g 0, ↑ω⟫_ℝ * I))
  ring_nf

theorem sea_profile_neg : sea_profile 0 l n (-q) = (-1) ^ (l + 1) * sea_profile 0 l n q := by
  simp only [sea_profile, ite_true, neg_sq]; /-> ⊢ √(4 * ↑(l + 2 * n) + 6) * (-q) ^ (l + 1) * ∑ x ∈ range (n + 1), sea_jacobi l n x * ((1 - q ^ 2) / 2) ^ x / ↑x.factorial = (-1) ^ (l + 1) * (√(4 * ↑(l + 2 * n) + 6) * q ^ (l + 1) * ∑ i ∈ range (n + 1), sea_jacobi l n i * ((1 - q ^ 2) / 2) ^ i / ↑i.factorial) -/ ring

/-- A profile below the cap is a polynomial of lower degree, with a bounded mean square. -/
theorem hasExpType_sea_profile (hη : 0 < η) (h : n < node_below comb cap l) :
    HasExpType η cap (cap * √2)
      fun θ => sea_profile (node_panel comb) l n (node_panel comb + cos θ) := by
  rw [node_below] at h
  --> h : n < if node_panel comb = 0 then (cap - l) / 2 else cap
  generalize node_panel comb = c at *
  --> c : ℕ;  h : n < if c = 0 then (cap - l) / 2 else cap
  --> ⊢ HasExpType η (↑cap) (↑cap * √2) fun θ => ↑(sea_profile c l n (↑c + cos θ))
  obtain ⟨D, rfl⟩ : ∃ D, cap = D + 1 := ⟨cap - 1, by grind⟩
  --> ⊢ HasExpType η (↑(D + 1)) (↑(D + 1) * √2) fun θ => ↑(sea_profile c l n (↑c + cos θ))
  have poly : IsPolynomial D (sea_profile c l n) := (Synth.isPolynomial_profile ..).mono (by grind)
  obtain ⟨P, le, e⟩ := poly.comp (.linear (c + ·))
  --> P : Polynomial ℝ;  le : P.natDegree ≤ D
  --> e : ∀ (x : ℝ), Polynomial.eval x P = (fun x => sea_profile c l n (↑c + x)) x
  refine (HasExpType.of_polynomial (m := 0) (c := 1) hη le (by simp [e]) fun θ => ?_).mono
    (by simp) le_rfl
  --> θ : ℝ  ⊢ ‖↑(sea_profile c l n (↑c + cos θ))‖ ≤ ↑(D + 1) * √2
  have size := Synth.abs_profile_le
    (poly.comp (.linear (Synth.inPanel c) (by intro; unfold Synth.inPanel; /-> ⊢ (↑c + 1 + synth_half_width c * (1 - 1) - (↑c + 1 + synth_half_width c * (0 - 1))) * x✝ + (↑c + 1 + synth_half_width c * (0 - 1)) = ↑c + 1 + synth_half_width c * (x✝ - 1) -/ ring)))
  --> size : ∀ (θ : ℝ), |sea_profile c l n (Synth.inPanel c (cos θ))| ≤ (↑D + 1) * √2
  obtain rfl | ne := eq_or_ne c 0; swap
  --> ne : c ≠ 0
  · simpa [Synth.inPanel, synth_half_width, ne] using size θ
  --> h : n < if 0 = 0 then (D + 1 - l) / 2 else D + 1;  poly : IsPolynomial D (sea_profile 0 l n)
  --> e : ∀ (x : ℝ), Polynomial.eval x P = (fun x => sea_profile 0 l n (↑0 + x)) x
  --> size : ∀ (θ : ℝ), |sea_profile 0 l n (Synth.inPanel 0 (cos θ))| ≤ (↑D + 1) * √2
  --> ⊢ ‖↑(sea_profile 0 l n (↑0 + cos θ))‖ ≤ ↑(D + 1) * √2
  have := size (arccos (2 * |cos θ| - 1))
  --> this : |sea_profile 0 l n (Synth.inPanel 0 (cos (arccos (2 * |cos θ| - 1))))| ≤ (↑D + 1) * √2
  rw [cos_arccos (by simp) (by linarith [abs_cos_le_one θ]),
    show Synth.inPanel 0 (2 * |cos θ| - 1) = |cos θ| by
      norm_num [Synth.inPanel, synth_half_width]; ring] at this
  --> this : |sea_profile 0 l n |cos θ|| ≤ (↑D + 1) * √2
  rcases abs_choice (cos θ) with e | e <;> simpa [e, sea_profile_neg] using this

/-! ### The checker's profiles -/

theorem below_le (side : ℕ) (h : side < 2 := by omega) :
    node_below comb (node_cap comb side) l ≤ node_below comb (node_comb_terms comb) l := by
  interval_cases side <;> grind [node_below, node_comb_terms]

theorem lt_of_lt_below (h : n < node_below comb (node_comb_terms comb) l) :
    n < node_comb_terms comb ∧ l % node_comb_lines comb < node_comb_lines comb :=
  ⟨by grind [node_below], Nat.mod_lt _ (by grind [node_below, node_comb_lines])⟩

/-- Where a profile is stored, and its value. -/
theorem node_profile_eq (hc : comb < node_items shelfNodes) (hi : i < node_teeth comb)
    (h : n < node_below comb (node_comb_terms comb) l) :
    node_profile_row comb i l + n < node_end 1 ∧
    node_profile (node_profile_row comb i l + n) =
      √(node_tooth 1 comb i) * sea_profile (node_panel comb) l n (node_tooth 0 comb i) := by
  obtain ⟨hn, hl⟩ := lt_of_lt_below h
  --> hn : n < node_comb_terms comb;  hl : l % node_comb_lines comb < node_comb_lines comb
  have inside : _ < node_size shelfProfiles comb := box_lt (box_lt hi hl) hn
  --> inside : (i * node_comb_lines comb + l % node_comb_lines comb) * node_comb_terms comb + n < node_size 1 comb
  rw [node_profile_row, add_assoc]
  --> ⊢ node_start 1 comb + ((i * node_comb_lines comb + l % node_comb_lines comb) * node_comb_terms comb + n) < node_end 1 ∧ node_profile (node_start 1 comb + ((i * node_comb_lines comb + l % node_comb_lines comb) * node_comb_terms comb + n)) = …
  refine ⟨place_lt hc inside, ?_⟩
  --> ⊢ node_profile (node_start 1 comb + ((i * node_comb_lines comb + l % node_comb_lines comb) * node_comb_terms comb + n)) = √(node_tooth 1 comb i) * sea_profile (node_panel comb) l n (node_tooth 0 comb i)
  simp only [node_profile, owner_eq (shelf := 1) hc inside, Nat.add_sub_cancel_left, box_eq hn,
    box_eq hl, Synth.zernike_eq]
  --> ⊢ (if n < node_below comb (node_comb_terms comb) (l % node_comb_lines comb) then √(node_tooth 1 comb i) * if node_panel comb = 0 then sea_profile 0 (l % node_comb_lines comb) n (node_tooth 0 comb i) else sea_zonal n (node_tooth 0 comb i - ↑(node_panel comb)) else 0) = …
  by_cases sea : node_panel comb = 0
  --> sea : node_panel comb = 0
  · rw [Nat.mod_eq_of_lt (by grind [node_below, node_comb_lines])]; /-> ⊢ (if n < node_below comb (node_comb_terms comb) l then √(node_tooth 1 comb i) * if node_panel comb = 0 then sea_profile 0 l n (node_tooth 0 comb i) else … else 0) = … -/ simp [h, sea]
  --> sea : ¬node_panel comb = 0
  · simp [sea, node_below, hn, sea_profile]

/-! ### The nodes of a rule -/

theorem comb_lt (hr : rule < node_rules) (hs : s < node_panels) :
    rule * node_panels + s < node_items shelfNodes := box_lt hr hs

theorem node_comb_eq (hc : comb < node_items shelfNodes) (hi : i < node_teeth comb) :
    node_comb (node_start shelfNodes comb + i) = comb := owner_eq hc hi

theorem comb_start (hr : rule < node_rules) (hs : s < node_panels) :
    node_start shelfNodes (rule * node_panels + s) =
      node_first_node rule + ∑ k ∈ range s, node_teeth (rule * node_panels + k) :=
  start_add (comb_lt hr hs).le

/-- The nodes of a rule are the teeth of its combs, in turn. -/
theorem sum_teeth {M : Type} [AddCommMonoid M] (hr : rule < node_rules) (F : ℕ → M) :
    ∑ j ∈ range (node_nodes rule), F (node_first_node rule + j) =
      ∑ s ∈ range node_panels, ∑ i ∈ range (node_teeth (rule * node_panels + s)),
        F (node_start shelfNodes (rule * node_panels + s) + i) := by
  rw [node_nodes, Synth.sum_range_sum]
  --> ⊢ ∑ b ∈ range node_panels, ∑ i ∈ range (node_teeth (rule * node_panels + b)), F (node_first_node rule + (∑ e ∈ range b, node_teeth (rule * node_panels + e) + i)) = …
  exact sum_congr rfl fun s hs => by simp only [comb_start hr (mem_range.1 hs), add_assoc]

theorem forall_teeth (hr : rule < node_rules) (P : ℕ → Prop) :
    (∀ j < node_nodes rule, P (node_first_node rule + j)) ↔
      ∀ s < node_panels, ∀ i < node_teeth (rule * node_panels + s),
        P (node_start shelfNodes (rule * node_panels + s) + i) := by
  classical
  simpa [sum_eq_zero_iff] using
    (sum_teeth (M := ℕ) hr fun j => if P j then 0 else 1).congr_left (z := 0)

namespace CombChecks

variable (H : CombChecks) (hc : comb < node_items shelfNodes)
include H hc

theorem isGauss : IsGauss (node_gauss comb) := H.gauss _ (H.combs.2 _ hc).1

theorem eta_pos : 0 < node_eta comb := (H.combs.2 _ hc).2.1

theorem terms_le : node_comb_terms comb ≤ 512 := (H.combs.2 _ hc).2.2

theorem tooth_pos (hi : i < node_teeth comb) (what : ℕ) : 0 < node_tooth what comb i := by
  unfold node_tooth
  --> ⊢ 0 < have q := node_gauss comb; have below := node_teeth comb - sea_rule_size q; have b := if i < below then below - 1 - i else i - below; if what = 0 then ↑(node_panel comb) + if i < below then -sea_rule_node q b else sea_rule_node q b else sea_rule_weight q b / 2
  extract_lets q below b
  --> q below b : ℕ
  --> ⊢ 0 < if what = 0 then ↑(node_panel comb) + if i < below then -sea_rule_node q b else sea_rule_node q b else sea_rule_weight q b / 2
  have := (H.isGauss hc).2.1 b (by grind [node_teeth])
  --> this : 0 < sea_rule_node (node_gauss comb) b ∧ sea_rule_node (node_gauss comb) b < 1 ∧ 0 < sea_rule_weight (node_gauss comb) b
  have : i < below → (1 : ℝ) ≤ node_panel comb := by norm_cast; /-> ⊢ i < below → 1 ≤ node_panel comb -/ grind [node_teeth]
  have := (node_panel comb).cast_nonneg (α := ℝ)
  --> this : 0 ≤ ↑(node_panel comb)
  grind

omit hc in
theorem number_pos (hr : rule < node_rules) (hj : j < node_nodes rule) :
    0 < node_number (node_first_node rule + j) :=
  (forall_teeth hr (0 < node_number ·)).2 (fun s hs i hi => by
      --> ⊢ 0 < node_number (node_start 0 (rule * node_panels + s) + i)
      simpa [node_number, node_comb_eq (comb_lt hr hs) hi] using H.tooth_pos (comb_lt hr hs) hi 0)
    j hj

omit H hc in
/-- A comb is Gauss's rule on its panel, or half of it in the sea. -/
theorem norm_comb_sub_le {F : ℝ → ℂ} (hF : Continuous F)
    (even : node_panel comb = 0 → ∀ q, F (-q) = F q) :
    ‖(∫ q in panel (node_panel comb), F q) / 2 -
        ∑ i ∈ range (node_teeth comb), node_tooth 1 comb i * F (node_tooth 0 comb i)‖ ≤
      ‖∫ x, F (node_panel comb + x) ∂heightMeasure -
        gaussMean (node_gauss comb) fun x => F (node_panel comb + x)‖ := by
  by_cases sea : node_panel comb = 0
  --> sea : node_panel comb = 0
  · have halves := intervalIntegral.integral_comp_neg (a := 0) (b := 1) F
    --> halves : ∫ (x : ℝ) in 0..1, F (-x) = ∫ (x : ℝ) in -1..-0, F x
    simp only [even sea, neg_zero] at halves
    --> halves : ∫ (x : ℝ) in 0..1, F x = ∫ (x : ℝ) in -1..0, F x
    simp only [sea, Nat.cast_zero, zero_add, integral_height]
    --> ⊢ ‖(∫ (q : ℝ) in panel 0, F q) / 2 - …‖ ≤ ‖(∫ (q : ℝ) in -1..1, F q) / 2 - gaussMean (node_gauss comb) fun q => F q‖
    rw [← intervalIntegral.integral_add_adjacent_intervals (b := 0) (hF.intervalIntegrable ..)
      (hF.intervalIntegrable ..), ← halves]
    --> ⊢ … ≤ ‖((∫ (x : ℝ) in 0..1, F x) + ∫ (x : ℝ) in 0..1, F x) / 2 - …‖
    simp [node_teeth, node_tooth, sea, gaussMean, even sea, panel, intervalIntegral.integral_of_le,
      integral_Ioc_eq_integral_Ioo, div_mul_eq_mul_div, ← sum_div, ← sub_div]
  --> sea : ¬node_panel comb = 0
  have teeth : node_teeth comb =
      sea_rule_size (node_gauss comb) + sea_rule_size (node_gauss comb) := by
    simp [node_teeth, sea, two_mul]
  rw [Synth.integral_inPanel, teeth, sum_range_add, ← sum_range_reflect, ← sum_add_distrib]
  --> ⊢ ‖↑(synth_half_width (node_panel comb)) * ∫ (x : ℝ), F (Synth.inPanel (node_panel comb) x) ∂heightMeasure - ∑ x ∈ range (sea_rule_size (node_gauss comb)), (↑(node_tooth 1 comb (sea_rule_size (node_gauss comb) - 1 - x)) * F (node_tooth 0 comb (sea_rule_size (node_gauss comb) - 1 - x)) + ↑(node_tooth 1 comb (sea_rule_size (node_gauss comb) + x)) * F (node_tooth 0 comb (sea_rule_size (node_gauss comb) + x)))‖ ≤ …
  refine (congrArg _ (congrArg₂ _ (by simp [Synth.inPanel, synth_half_width, sea])
    (sum_congr rfl fun i hi => ?_))).le
  --> i : ℕ;  hi : i ∈ range (sea_rule_size (node_gauss comb))  ⊢ (long)
  rw [mem_range] at hi
  --> hi : i < sea_rule_size (node_gauss comb)  ⊢ (long)
  simp (disch := omega) only [node_tooth, teeth, Nat.add_sub_cancel_left, ite_eq_left, ite_eq_right,
    Nat.sub_sub_self, ite_true]
  --> ⊢ ↑(sea_rule_weight (node_gauss comb) i / 2) * F (↑(node_panel comb) + -sea_rule_node (node_gauss comb) i) + ↑(sea_rule_weight (node_gauss comb) i / 2) * F (↑(node_panel comb) + sea_rule_node (node_gauss comb) i) = ↑(sea_rule_weight (node_gauss comb) i) * ((F (↑(node_panel comb) + sea_rule_node (node_gauss comb) i) + F (↑(node_panel comb) + -sea_rule_node (node_gauss comb) i)) / 2)
  push_cast; /-> ⊢ … / 2 * … + ↑(sea_rule_weight (node_gauss comb) i) / 2 * F (↑(node_panel comb) + sea_rule_node (node_gauss comb) i) = ↑(sea_rule_weight (node_gauss comb) i) * ((F (↑(node_panel comb) + sea_rule_node (node_gauss comb) i) + F (↑(node_panel comb) + -sea_rule_node (node_gauss comb) i)) / 2) -/ ring

/-- **The overlap of two terms**, as a sum over the teeth of a comb. -/
theorem norm_inner_sub_le (ha : a.2 / 2 ≤ a.1) (hb : b.2 / 2 ≤ b.1) (hg : ‖g 0‖ ≤ node_reach)
    (hn : n < node_below comb (node_cap comb 0) a.1)
    (hk : k < node_below comb (node_cap comb 1) b.1) :
    ‖⟪basisTerm (node_panel comb) a n, transport g (basisTerm (node_panel comb) b k)⟫_ℂ -
        ∑ i ∈ range (node_teeth comb), node_profile (node_profile_row comb i a.1 + n) *
          node_profile (node_profile_row comb i b.1 + k) * crosstalk g a b (node_tooth 0 comb i)‖ ≤
      node_comb_error comb := by
  have hη := H.eta_pos hc
  -- The integrand has three factors, and we know the growth of each.
  --> hη : 0 < node_eta comb
  let F (q) := sea_profile (node_panel comb) a.1 n q * sea_profile (node_panel comb) b.1 k q *
    crosstalk g a b q
  convert (norm_comb_sub_le (F := F) (by fun_prop) fun sea q => ?_).trans
    ((H.isGauss hc).norm_sub_le
      (((hasExpType_sea_profile hη hn).mul (hasExpType_sea_profile hη hk)).mul
        (hasExpType_crosstalk hη hg)) (by positivity)) using 1
  --> ⊢ … = ‖(∫ (q : ℝ) in panel (node_panel comb), F q) / 2 - ∑ i ∈ range (node_teeth comb), ↑(node_tooth 1 comb i) * F (node_tooth 0 comb i)‖
  · rw [inner_transport_basisTerm ha hb rfl, ite_eq_left rfl]
    --> ⊢ ‖(∫ (q : ℝ) in panel (node_panel comb), ↑(sea_profile (node_panel comb) a.1 n q) * ↑(sea_profile (node_panel comb) b.1 k q) * crosstalk g a b q) / 2 - …‖ = …
    refine congrArg _ (congrArg _ (sum_congr rfl fun i hi => ?_))
    --> i : ℕ;  hi : i ∈ range (node_teeth comb)
    --> ⊢ ↑(node_profile (node_profile_row comb i a.1 + n)) * ↑(node_profile (node_profile_row comb i b.1 + k)) * crosstalk g a b (node_tooth 0 comb i) = ↑(node_tooth 1 comb i) * F (node_tooth 0 comb i)
    rw [mem_range] at hi
    --> hi : i < node_teeth comb
    rw [← sq_sqrt (H.tooth_pos hc hi 1).le, (node_profile_eq hc hi (hn.trans_le (below_le 0))).2,
      (node_profile_eq hc hi (hk.trans_le (below_le 1))).2]
    --> ⊢ ↑(√(node_tooth 1 comb i) * sea_profile (node_panel comb) a.1 n (node_tooth 0 comb i)) * ↑(√(node_tooth 1 comb i) * sea_profile (node_panel comb) b.1 k (node_tooth 0 comb i)) * … = ↑(√(node_tooth 1 comb i) ^ 2) * F (node_tooth 0 comb i)
    push_cast [F]; /-> ⊢ ↑√(node_tooth 1 comb i) * ↑(sea_profile (node_panel comb) a.1 n (node_tooth 0 comb i)) * (↑√(node_tooth 1 comb i) * ↑(sea_profile (node_panel comb) b.1 k (node_tooth 0 comb i))) * … = ↑√(node_tooth 1 comb i) ^ 2 * (↑(sea_profile (node_panel comb) a.1 n (node_tooth 0 comb i)) * ↑(sea_profile (node_panel comb) b.1 k (node_tooth 0 comb i)) * crosstalk g a b (node_tooth 0 comb i)) -/ ring
  --> ⊢ node_comb_error comb = ↑(node_cap comb 0) * √2 * (↑(node_cap comb 1) * √2) * 1 * sea_rule_error (node_gauss comb) (node_eta comb) (↑(node_cap comb 0) + ↑(node_cap comb 1) + ↑node_reach * (sinh (node_eta comb) / node_eta comb))
  · simp [node_comb_error, sea_sinh_eq, mul_mul_mul_comm _ √2]; /-> ⊢ ↑(node_cap comb 0) * ↑(node_cap comb 1) * … * 2 = ↑(node_cap comb 0) * ↑(node_cap comb 1) * 2 * sea_rule_error (node_gauss comb) (node_eta comb) (↑(node_cap comb 0) + ↑(node_cap comb 1) + ↑node_reach * (sinh (node_eta comb) / node_eta comb)) -/ ring
  --> sea : node_panel comb = 0;  q : ℝ  ⊢ F (-q) = F q
  · push_cast [F, sea, sea_profile_neg, crosstalk_neg]; ring_nf; /-> ⊢ ↑(sea_profile 0 a.1 n q) * ↑(sea_profile 0 b.1 k q) * crosstalk g a b q * (-1) ^ (a.1 * 2) * (-1) ^ (b.1 * 2) = ↑(sea_profile 0 a.1 n q) * ↑(sea_profile 0 b.1 k q) * crosstalk g a b q -/ simp [pow_mul']

end CombChecks

end Jellium.Sharp.HigherOrder

end

end Jellium.Upper.Sharp.HigherOrder.Comb

section Jellium.Upper.Sharp.HigherOrder.Area

/-!
# Several numbers in one

While no lane overflows, one addition or multiplication serves both lanes of a twin. By Winograd's
trick, two terms of a dot product then need only one multiplication. We don't predict the ranges of
the results: a twin becomes 0 if it has no room for them, and the checker looks for that.

A *twin* is `a + 2³² b`, and `a` and `b` are its *lanes*. These are the proofs for `Areas.py` and
`Codes.py`. The main statements are `half_sum` and `near_dot`.
-/

open Finset Numerics

noncomputable section

namespace Jellium.Sharp.HigherOrder

/-- The lanes of the twin `x` are in the range whose middle is `mid`. -/
def Inside (mid x : ℕ) : Prop := ∀ e, sea_half x e < 2 * mid

/-- Entry `j` of the row of twins that starts at `p`. If `swap` is 1, their lanes are exchanged. -/
def twinAt (swap : ℕ) (T : ℕ → ℕ) (p j : ℕ) : ℝ := sea_half (T (p + j / 2)) (j + swap) - 2 ^ 27

variable {a b d k n p q x y mid : ℕ} {A B : ℕ → ℕ}

theorem triple_eq (ha : a < 2 ^ 20) (hb : b < 2 ^ 20) (c : ℕ) :
    letI x := node_third (node_triple a b c); x 0 = a ∧ x 1 = b ∧ x 2 = c := by
  simp only [node_third, node_triple, Nat.reduceEqDiff, ↓reduceIte]
  --> ⊢ (a + 1048576 * (b + 1048576 * c)) % 1048576 = a ∧ (a + 1048576 * (b + 1048576 * c)) / 1048576 % 1048576 = b ∧ (a + 1048576 * (b + 1048576 * c)) / 1099511627776 = c
  omega

theorem code_eq (ha : a < 8192) (hb : b < 2 ^ 18) (c : ℕ) :
    letI x := node_field (node_code a b c); x 0 = a ∧ x 1 = b ∧ x 2 = c := by
  simp only [node_field, node_code, Nat.reduceEqDiff, ↓reduceIte]
  --> ⊢ (a + 8192 * (b + 262144 * c)) % 8192 = a ∧ (a + 8192 * (b + 262144 * c)) / 8192 % 262144 = b ∧ (a + 8192 * (b + 262144 * c)) / 2147483648 = c
  omega

theorem half_mod (x e : ℕ) : sea_half x (e % 2) = sea_half x e := by simp [sea_half]

theorem half_twin (h : A 0 < 2 ^ 32) (e : ℕ) : sea_half (synth_twin (A 0) (A 1)) e = A (e % 2) := by
  rcases e.mod_two_eq_zero_or_one with eq | eq <;> simp [sea_half, eq, Synth.twin_halves h]

/-- A combination of twins is that of their lanes, if the lower one has room. -/
theorem half_sum (low : ∑ i ∈ range n, A i * sea_half (B i) 0 < 2 ^ 32) (e : ℕ) :
    sea_half (∑ i ∈ range n, A i * B i) e = ∑ i ∈ range n, A i * sea_half (B i) e := by
  have := half_twin (A := fun e => ∑ i ∈ range n, A i * sea_half (B i) e) low e
  --> this : sea_half (synth_twin (∑ i ∈ range n, A i * sea_half (B i) 0) (∑ i ∈ range n, A i * sea_half (B i) 1)) e = ∑ i ∈ range n, A i * sea_half (B i) (e % 2)
  simp only [half_mod, synth_twin, mul_sum, ← sum_add_distrib, mul_left_comm _ (A _),
    ← mul_add] at this
  --> this : sea_half (∑ x ∈ range n, A x * (sea_half (B x) 0 + 4294967296 * sea_half (B x) 1)) e = ∑ x ∈ range n, A x * sea_half (B x) e
  convert this using 4
  --> a✝ : x✝ ∈ range n  ⊢ B x✝ = sea_half (B x✝) 0 + 4294967296 * sea_half (B x✝) 1
  exact (Nat.mod_add_div ..).symm

theorem inside_inside (h : 0 < mid ∧ mid ≤ 2 ^ 31 := by simp) :
    Inside mid (node_inside mid a b) := fun e => by
  --> ⊢ sea_half (node_inside mid a b) e < 2 * mid
  simp only [node_inside, sea_half, synth_twin]
  --> ⊢ (if e % 2 = 0 then (if 0 < a ∧ a < 2 * mid ∧ 0 < b ∧ b < 2 * mid then a + 4294967296 * b else 0) % 4294967296 else (if 0 < a ∧ a < 2 * mid ∧ 0 < b ∧ b < 2 * mid then a + 4294967296 * b else 0) / 4294967296) < 2 * mid
  split_ifs <;> omega

theorem Inside.ite {P : Prop} [Decidable P] (h : Inside mid x) : Inside mid (if P then x else 1) :=
  iteInduction (fun _ => h) fun _ e => by grind [h 0, sea_half]

/-- Unless `node_inside` returns 0, it holds both of the given lanes. -/
theorem half_inside (pos : 0 < node_inside mid (A 0) (A 1)) (e : ℕ) (h : mid ≤ 2 ^ 31 := by simp) :
    sea_half (node_inside mid (A 0) (A 1)) e = A (e % 2) ∧ 0 < A (e % 2) := by
  have range := (ite_ne_right_iff.1 pos.ne').1
  --> range : 0 < A 0 ∧ A 0 < 2 * mid ∧ 0 < A 1 ∧ A 1 < 2 * mid
  rw [node_inside, ite_eq_left range]
  --> ⊢ sea_half (synth_twin (A 0) (A 1)) e = A (e % 2) ∧ 0 < A (e % 2)
  exact ⟨half_twin (by omega) e, by grind⟩

/-- A positive lane has been rounded to the nearest number. -/
theorem near_lane (pos : 0 < node_lane mid d x y) :
    |d * (node_lane mid d x y - mid : ℝ) - (x - y)| ≤ d / 2 := by
  obtain ⟨hd, le⟩ := Nat.div_pos_iff.1 pos
  --> hd : 0 < d;  le : d ≤ x + (mid * d + d / 2) - y
  have lo : d * node_lane mid d x y ≤ _ := Nat.mul_div_le ..
  --> lo : d * node_lane mid d x y ≤ x + (mid * d + d / 2) - y
  have hi : _ < d * node_lane mid d x y + d := Nat.lt_mul_div_succ _ hd
  --> hi : x + (mid * d + d / 2) - y < d * node_lane mid d x y + d
  generalize node_lane mid d x y = a at *
  --> a : ℕ;  pos : 0 < a;  lo : d * a ≤ x + (mid * d + d / 2) - y
  --> hi : x + (mid * d + d / 2) - y < d * a + d  ⊢ |↑d * (↑a - ↑mid) - (↑x - ↑y)| ≤ ↑d / 2
  have : 2 * (d * a + y) ≤ 2 * (x + mid * d) + d ∧ 2 * (x + mid * d) ≤ 2 * (d * a + y) + d := by
    omega
  rify at this
  --> this : 2 * (↑d * ↑a + ↑y) ≤ 2 * (↑x + ↑mid * ↑d) + ↑d ∧ 2 * (↑x + ↑mid * ↑d) ≤ 2 * (↑d * ↑a + ↑y) + ↑d
  exact abs_le.2 ⟨by linarith [this.2], by linarith [this.1]⟩

/-- **Winograd's dot product**, of the twins from `k` on and before `n`. -/
theorem near_dot (hA : ∀ p, Inside 0x8000000 (A p)) (hB : ∀ p, Inside 0x8000000 (B p)) :
    letI total (f : ℕ → ℕ) := ∑ t ∈ range (n - k), f t
    letI x := node_dot mid d (n - k) (total fun t => node_area (A (p + k + t) + B (q + k + t)))
      (total fun t => node_excess (A (p + k + t))) (total fun t => node_excess (B (q + k + t)))
    0 < x → |d * (x - mid : ℝ) - ∑ j ∈ Ico (2 * k) (2 * n), twinAt 1 B q j * twinAt 0 A p j| ≤
      d / 2 := fun pos => by
  --> ⊢ |↑d * (↑(node_dot mid d (n - k) ((fun f => ∑ t ∈ range (n - k), f t) fun t => node_area (A (p + k + t) + B (q + k + t))) ((fun f => ∑ t ∈ range (n - k), f t) fun t => node_excess (A (p + k + t))) ((fun f => ∑ t ∈ range (n - k), f t) fun t => node_excess (B (q + k + t)))) - ↑mid) - ∑ j ∈ Ico (2 * k) (2 * n), twinAt 1 B q j * twinAt 0 A p j| ≤ ↑d / 2
  have add (p q e) : sea_half (A p + B q) e = sea_half (A p) e + sea_half (B q) e := by
    have : A p % 0x100000000 < _ ∧ B q % 0x100000000 < _ := ⟨hA p 0, hB q 0⟩
    --> this : A p % 4294967296 < 2 * 134217728 ∧ B q % 4294967296 < 2 * 134217728
    unfold sea_half
    --> ⊢ (if e % 2 = 0 then (A p + B q) % 4294967296 else (A p + B q) / 4294967296) = (if e % 2 = 0 then A p % 4294967296 else A p / 4294967296) + if e % 2 = 0 then B q % 4294967296 else B q / 4294967296
    split <;> omega
  have cancel (t c a b : ℕ) : (↑(t + (c - a)) - ↑(a - c + b) : ℝ) = ↑(t + c) - ↑(a + b) :=
    sub_eq_sub_iff_add_eq_add.2 (by norm_cast; /-> t c a b : ℕ  ⊢ t + (c - a) + (a + b) = t + c + (a - c + b) -/ omega)
  refine le_of_eq_of_le (congrArg abs (sub_right_inj.2 ?_)) (near_lane pos)
  --> ⊢ … = ↑(((fun f => ∑ t ∈ range (n - k), f t) fun t => node_area (A (p + k + t) + B (q + k + t))) + (36028797018963968 * (n - k) - (fun f => ∑ t ∈ range (n - k), f t) fun t => node_excess (A (p + k + t)))) - ↑(((fun f => ∑ t ∈ range (n - k), f t) fun t => node_excess (A (p + k + t))) - 36028797018963968 * (n - k) + (fun f => ∑ t ∈ range (n - k), f t) fun t => node_excess (B (q + k + t)))
  rw [cancel, sum_Ico_eq_sum_range, ← Nat.mul_sub, sum_twins,
    show 0x80000000000000 * (n - k) = ∑ _ ∈ range (n - k), 0x80000000000000 by simp [mul_comm]]
  --> ⊢ ∑ j ∈ range (n - k), ∑ e ∈ range 2, twinAt 1 B q (2 * k + (2 * j + e)) * twinAt 0 A p (2 * k + (2 * j + e)) = ↑(… + ∑ x ∈ range (n - k), 36028797018963968) - ↑(… + …)
  simp only [← sum_add_distrib, Nat.cast_sum, ← sum_sub_distrib, node_excess, node_area, add]
  refine sum_congr rfl fun t _ => ?_
  --> t : ℕ;  x✝ : t ∈ range (n - k)  ⊢ (long)
  simp [sum_range_succ, twinAt, Nat.mul_add_div, add_assoc, sea_half]
  ring

end Jellium.Sharp.HigherOrder

end

end Jellium.Upper.Sharp.HigherOrder.Area

section Jellium.Upper.Sharp.HigherOrder.Stencil

/-!
# Interpolating a plane wave

We filter a table, and then average four neighbours. The error is a combination of values of the
function, which we regard as a signed measure. Here we bound its Fourier transform.

A *stencil* is such a filter, with a *kernel* of four weights for each place within a cell
(`Stencils.py`). The main statement is `norm_transfer_sq_le`.
-/

open Real Finset Numerics Jellium.Math Jellium.Kick Jellium.Sharp.LeadingOrder
open Complex (I)
open Finsupp (linearCombination)
open scoped ComplexConjugate

noncomputable section

namespace Jellium.Sharp.HigherOrder

/-- The assertion of `Stencils.py`. -/
structure StencilChecks : Prop where
  stencils : node_stencils < 8 ∧ ∀ s < node_stencils, node_stencil_holds s = 1

/-- The weight of point `u`, in kernel `k` of the stencil `s`. -/
abbrev kernelWeight (s k u : ℕ) : ℝ := node_kernel s k u / node_whole s

/-- The error of kernel `k` of the stencil `s`, at the point `x` of the cell about the origin. -/
def stencilError (s k : ℕ) (x : ℝ) : ℝ →₀ ℝ :=
  ∑ u ∈ range 4, ∑ n ∈ range 13, .single (n - 4.5 - u : ℝ) (kernelWeight s k u * node_tap s n) -
    .single x 1

/-- The Fourier transform of a signed measure on a few points. -/
def transfer (μ : ℝ →₀ ℝ) (κ : ℝ) : ℂ := linearCombination ℝ (fun t => cis (κ * t)) μ

variable {s f k g : ℕ} {x κ : ℝ} {μ : ℝ →₀ ℝ}

theorem reIm_cis (p : ℕ) (x : ℝ) : reIm p (cis x) = node_phase p x := by
  by_cases h : p = 0 <;> simp [reIm, node_phase, cis, h]

theorem norm_transfer_abs : ‖transfer μ |κ|‖ = ‖transfer μ κ‖ := by
  refine abs_by_cases (‖transfer μ ·‖ = ‖transfer μ κ‖) rfl ?_
  --> ⊢ ‖transfer μ (-κ)‖ = ‖transfer μ κ‖
  rw [← Complex.norm_conj]
  --> ⊢ ‖(starRingEnd ℂ) (transfer μ (-κ))‖ = ‖transfer μ κ‖
  simp only [transfer, Finsupp.linearCombination_apply, map_finsuppSum]
  --> ⊢ ‖μ.sum fun a b => (starRingEnd ℂ) (b • cis (-κ * a))‖ = ‖μ.sum fun i a => a • cis (κ * i)‖
  simp [cis, ← Complex.exp_conj]

/-- The curvature of the error as a function of the frequency. Each derivative brings down a factor
of the position. -/
theorem bends_transfer (s f : ℕ) (x : ℝ) :
    ∃ a, Bends (transfer (stencilError s f x)) .univ a (x ^ 2 +
      ∑ u ∈ range 4, ∑ n ∈ range 13, |kernelWeight s f u * node_tap s n| * (n - 4.5 - u) ^ 2) := by
  let F (k : ℕ) (κ : ℝ) :=
    linearCombination ℝ (fun t : ℝ => (t * I) ^ k * cis (κ * t)) (stencilError s f x)
  have chain (k κ) : HasDerivAt (F k) (F (k + 1) κ) κ := by
    simp only [F, Finsupp.linearCombination_apply]
    --> ⊢ HasDerivAt (fun κ => (stencilError s f x).sum fun i a => a • ((↑i * I) ^ k * cis (κ * i))) ((stencilError s f x).sum fun i a => a • ((↑i * I) ^ (k + 1) * cis (κ * i))) κ
    refine .fun_sum fun t _ => .fun_const_smul _ ?_
    --> t : ℝ;  x✝ : t ∈ (stencilError s f x).support
    --> ⊢ HasDerivAt (fun κ => (↑t * I) ^ k * cis (κ * t)) ((↑t * I) ^ (k + 1) * cis (κ * t)) κ
    exact (((hasDerivAt_mul_const t).ofReal_comp.mul_const I).cexp.const_mul _).congr_deriv
      (by rw [cis]; /-> ⊢ (↑t * I) ^ k * (Complex.exp (↑(κ * t) * I) * (↑t * I)) = (↑t * I) ^ (k + 1) * Complex.exp (↑(κ * t) * I) -/ ring)
  have size (k κ) : ‖F k κ‖ ≤
      |x| ^ k + ∑ u ∈ range 4, ∑ n ∈ range 13,
        |kernelWeight s f u * node_tap s n| * |(n - 4.5 - u : ℝ)| ^ k := by
    simp only [F, stencilError, map_sub, map_sum, Finsupp.linearCombination_single]
    --> ⊢ ‖∑ x ∈ range 4, ∑ x_1 ∈ range 13, (kernelWeight s f x * node_tap s x_1) • ((↑(↑x_1 - 4.5 - ↑x) * I) ^ k * cis (κ * (↑x_1 - 4.5 - ↑x))) - 1 • ((↑x * I) ^ k * cis (κ * x))‖ ≤ …
    rw [norm_sub_rev]
    --> ⊢ ‖1 • ((↑x * I) ^ k * cis (κ * x)) - …‖ ≤ …
    refine norm_sub_le_of_le (by simp)
      (norm_sum_le_of_le _ fun u _ => norm_sum_le_of_le _ fun n _ => ?_)
    --> u : ℕ;  x✝¹ : u ∈ range 4;  n : ℕ;  x✝ : n ∈ range 13
    --> ⊢ ‖(kernelWeight s f u * node_tap s n) • ((↑(↑n - 4.5 - ↑u) * I) ^ k * cis (κ * (↑n - 4.5 - ↑u)))‖ ≤ …
    rw [norm_smul]
    --> ⊢ ‖kernelWeight s f u * node_tap s n‖ * ‖(↑(↑n - 4.5 - ↑u) * I) ^ k * cis (κ * (↑n - 4.5 - ↑u))‖ ≤ …
    simp [-Complex.ofReal_sub, abs_div]
  unfold transfer
  --> ⊢ ∃ a, Bends (fun κ => (linearCombination ℝ fun t => cis (κ * t)) (stencilError s f x)) Set.univ a …
  exact ⟨_, F 1, F 2, fun κ => ⟨by simpa [F] using chain 0 κ, chain 1 κ⟩,
    fun κ _ => ⟨size 1 κ, by simpa only [sq_abs] using size 2 κ⟩⟩

theorem kernel_at_eq (s n : ℕ) :
    letI k := node_kernel_at s n
    k / 0x20000 = s ∧ k % 0x20000 = n % 0x20000 / node_stride s :=
  box_eq ((Nat.div_le_self ..).trans_lt (by omega)) s

variable (h : node_stencil_holds s = 1)
include h

/-- In the middle of its fractions, a kernel is tested at the knots. -/
theorem norm_transfer_middle_le (hk : k ≤ 0x1FFFF / node_stride s) (hg : g < node_knots s)
    (hκ : κ ∈ Set.Icc (node_knot s g) (node_knot s (g + 1))) :
    ‖transfer (stencilError s k ((k + 0.5) * node_stride s / 0x20000 - 0.5)) κ‖ ≤
      max (node_knot_error s g) (node_knot_error s (g + 1)) +
        node_bend s * (node_knot s (g + 1) - node_knot s g) ^ 2 / 8 := by
  obtain ⟨-, bend, knots⟩ := of_holds ((of_holds h).2.1 k (Nat.lt_succ_of_le hk))
  --> bend : ((↑k + 0.5) * ↑(node_stride s) / 131072 - 0.5) ^ 2 + ∑ u ∈ range 4, ∑ n ∈ range 13, |(fun u => ↑(node_kernel s k u) / ↑(node_whole s)) u * node_tap s n| * (↑n - 4.5 - ↑u) ^ 2 ≤ node_bend s
  beta_reduce at bend knots
  --> bend : … + ∑ u ∈ range 4, ∑ n ∈ range 13, |… * node_tap s n| * (↑n - 4.5 - ↑u) ^ 2 ≤ node_bend s
  generalize (k + 0.5 : ℝ) * node_stride s / 0x20000 - 0.5 = x at *
  --> x : ℝ;  bend : x ^ 2 + … ≤ node_bend s
  --> knots : ∀ g < node_knots s + 1, √((∑ u ∈ range 4, ↑(node_kernel s k u) / ↑(node_whole s) * ∑ n ∈ range 13, node_tap s n * node_phase 0 (node_knot s g * (↑n - 4.5 - ↑u)) - node_phase 0 (node_knot s g * x)) ^ 2 + (∑ u ∈ range 4, ↑(node_kernel s k u) / ↑(node_whole s) * ∑ n ∈ range 13, node_tap s n * node_phase 1 (node_knot s g * (↑n - 4.5 - ↑u)) - node_phase 1 (node_knot s g * x)) ^ 2) ≤ node_knot_error s g
  --> ⊢ ‖transfer (stencilError s k x) κ‖ ≤ …
  have knot (g) (hg : g < node_knots s + 1) :
      ‖transfer (stencilError s k x) (node_knot s g)‖ ≤ node_knot_error s g := by
    refine le_of_eq_of_le ?_ (knots g hg)
    --> ⊢ … = √((∑ u ∈ range 4, ↑(node_kernel s k u) / ↑(node_whole s) * ∑ n ∈ range 13, node_tap s n * node_phase 0 (node_knot s g * (↑n - 4.5 - ↑u)) - node_phase 0 (node_knot s g * x)) ^ 2 + (∑ u ∈ range 4, ↑(node_kernel s k u) / ↑(node_whole s) * ∑ n ∈ range 13, node_tap s n * node_phase 1 (node_knot s g * (↑n - 4.5 - ↑u)) - node_phase 1 (node_knot s g * x)) ^ 2)
    rw [Complex.norm_eq_sqrt_sq_add_sq, ← reIm_zero, ← reIm_one]
    --> ⊢ √((reIm 0) (transfer (stencilError s k x) (node_knot s g)) ^ 2 + (reIm 1) (transfer (stencilError s k x) (node_knot s g)) ^ 2) = …
    simp only [transfer, stencilError, map_sub, map_sum, Finsupp.linearCombination_single, map_smul,
      reIm_cis, one_smul, mul_sum, smul_eq_mul, mul_assoc]
  obtain ⟨a, bends⟩ := bends_transfer s k x
  --> a : ℝ
  --> bends : Bends (transfer (stencilError s k x)) Set.univ a (x ^ 2 + ∑ u ∈ range 4, ∑ n ∈ range 13, |kernelWeight s k u * node_tap s n| * (↑n - 4.5 - ↑u) ^ 2)
  obtain ⟨θ, hθ, e⟩ := segment_eq_image' ℝ (E := ℝ) .. ▸ Icc_subset_segment (𝕜 := ℝ) hκ
  --> θ : ℝ;  hθ : θ ∈ Set.Icc 0 1
  --> e : (fun θ => node_knot s g + θ • (node_knot s (g + 1) - node_knot s g)) θ = κ
  have near := bends.interpolate (t := κ) (δ := 0) convex_univ trivial trivial trivial hθ
    (abs_nonpos_iff.2 (sub_eq_zero.2 e.symm))
  --> near : ‖transfer (stencilError s k x) κ - ((1 - θ) • transfer (stencilError s k x) (node_knot s g) + θ • transfer (stencilError s k x) (node_knot s g + (node_knot s (g + 1) - node_knot s g)))‖ ≤ a * 0 + (x ^ 2 + ∑ u ∈ range 4, ∑ n ∈ range 13, |kernelWeight s k u * node_tap s n| * (↑n - 4.5 - ↑u) ^ 2) * (node_knot s (g + 1) - node_knot s g) ^ 2 / 8
  grw [add_sub_cancel, mul_zero, zero_add, bend] at near
  --> near : ‖transfer (stencilError s k x) κ - (… + θ • transfer (stencilError s k x) (node_knot s (g + 1)))‖ ≤ node_bend s * … / 8
  refine (norm_le_insert' ..).trans (add_le_add ?_ near)
  --> ⊢ ‖(1 - θ) • transfer (stencilError s k x) (node_knot s g) + θ • transfer (stencilError s k x) (node_knot s (g + 1))‖ ≤ …
  exact (convexOn_univ_norm.le_on_segment' trivial trivial (sub_nonneg.2 hθ.2) hθ.1 (by simp)).trans
    (max_le_max (knot g (by omega)) (knot _ (by omega)))

/-- The four weights fit into one number, and are those of a mean. -/
theorem weights_eq (n : ℕ) :
    letI w := node_weight (node_weights (node_kernel_at s n)) (node_whole s) 4
    (∀ u ∈ range 4, w u = node_kernel s (n % 0x20000 / node_stride s) u) ∧
    ∑ u ∈ range 4, w u = node_whole s := by
  have le : n % 0x20000 / node_stride s ≤ 0x1FFFF / _ := Nat.div_le_div_right (by omega)
  --> le : n % 131072 / node_stride s ≤ 131071 / node_stride s
  have total := (of_holds ((of_holds h).2.1 _ (Nat.lt_succ_of_le le))).1
  --> total : ∑ u ∈ range 4, node_kernel s (n % 131072 / node_stride s) u = node_whole s
  refine (and_iff_left_of_imp fun e => (sum_congr rfl e).trans total).2 ?_
  --> ⊢ ∀ x ∈ range 4, node_weight (node_weights (node_kernel_at s n)) (node_whole s) 4 x = node_kernel s (n % 131072 / node_stride s) x
  have whole : node_whole s < 2 ^ 20 := by grind [node_whole]
  simp only [mem_range, Nat.forall_lt_succ_right, node_weight, node_weights, sum_range_succ,
    kernel_at_eq, min_eq_left le] at total ⊢
  --> total : ∑ u ∈ range 0, … + node_kernel s (n % 131072 / node_stride s) 0 + node_kernel s (n % 131072 / node_stride s) 1 + node_kernel s (n % 131072 / node_stride s) 2 + node_kernel s (n % 131072 / node_stride s) 3 = node_whole s
  --> ⊢ (long)
  generalize node_kernel s _ = w at total
  --> w : ℕ → ℕ;  total : ∑ u ∈ range 0, w u + w 0 + w 1 + w 2 + w 3 = node_whole s  ⊢ (long)
  simp [@triple_eq (w 1) (w 2) (by omega) (by omega), ← total, add_assoc]

/-- **The error for a plane wave**, whose phase grows by `κ` in a cell. -/
theorem norm_transfer_sq_le (hf : f ≤ 0x1FFFF) (hx : 2 ^ 17 * (x + 1 / 2) ∈ Set.Icc (f : ℝ) (f + 1))
    (hκ : |κ| < node_knot s (node_knots s)) :
    ‖transfer (stencilError s (f / node_stride s) x) κ‖ ^ 2 ≤ node_majorant s κ := by
  obtain ⟨stride, -, -, powers, zero, knots⟩ := of_holds h
  --> stride : 0 < node_stride s;  powers : ∀ p < node_powers, 0 ≤ node_power s p
  --> zero : (fun g => node_knot s g) 0 = 0
  --> knots : ∀ g < node_knots s, 0 ≤ (fun g => node_knot s g) g ∧ max (node_knot_error s g) (node_knot_error s (g + 1)) + node_bend s * ((fun g => node_knot s g) (g + 1) - (fun g => node_knot s g) g) ^ 2 / 8 + (fun g => node_knot s g) (g + 1) * ↑(node_stride s) / 262144 ≤ √(node_majorant s ((fun g => node_knot s g) g))
  obtain ⟨g, hg, low, high⟩ :
      ∃ g < node_knots s, node_knot s g ≤ |κ| ∧ |κ| ≤ node_knot s (g + 1) := by
    clear * - zero hκ
    generalize node_knots s = n at hκ
    --> n : ℕ;  hκ : |κ| < node_knot s n  ⊢ ∃ g < n, node_knot s g ≤ |κ| ∧ |κ| ≤ node_knot s (g + 1)
    induction n <;> grind
  obtain ⟨pos, le⟩ := knots g hg
  -- We compare with the middle of the kernel's fractions, where the checker has tested it.
  --> pos : 0 ≤ (fun g => node_knot s g) g
  --> le : max (node_knot_error s g) (node_knot_error s (g + 1)) + node_bend s * ((fun g => node_knot s g) (g + 1) - (fun g => node_knot s g) g) ^ 2 / 8 + (fun g => node_knot s g) (g + 1) * ↑(node_stride s) / 262144 ≤ √(node_majorant s ((fun g => node_knot s g) g))
  have middle := norm_transfer_middle_le h (Nat.div_le_div_right hf) hg ⟨low, high⟩
  --> middle : ‖transfer (stencilError s (f / node_stride s) ((↑(f / node_stride s) + 0.5) * ↑(node_stride s) / 131072 - 0.5)) |κ|‖ ≤ max (node_knot_error s g) (node_knot_error s (g + 1)) + node_bend s * (node_knot s (g + 1) - node_knot s g) ^ 2 / 8
  set y := ((f / node_stride s : ℕ) + 0.5 : ℝ) * node_stride s / 0x20000 - 0.5 with hy
  have near : |y - x| ≤ node_stride s / 0x40000 := by
    have a := Nat.div_mul_le_self f (node_stride s)
    --> a : f / node_stride s * node_stride s ≤ f
    have b := Nat.add_one_le_of_lt (Nat.lt_mul_div_succ f stride)
    --> b : f + 1 ≤ node_stride s * (f / node_stride s + 1)
    rw [← Nat.cast_le (α := ℝ)] at a b
    --> a : ↑(f / node_stride s * node_stride s) ≤ ↑f
    --> b : ↑(f + 1) ≤ ↑(node_stride s * (f / node_stride s + 1))
    push_cast at a b
    --> a : ↑(f / node_stride s) * ↑(node_stride s) ≤ ↑f
    --> b : ↑f + 1 ≤ ↑(node_stride s) * (↑(f / node_stride s) + 1)
    exact abs_le.2 ⟨by linarith [hx.2], by linarith [hx.1]⟩
  have power (p) (hp : p ∈ range node_powers) := powers p (mem_range.1 hp)
  --> power : ∀ p ∈ range node_powers, 0 ≤ node_power s p
  trans node_majorant s (node_knot s g)
  --> ⊢ ‖transfer (stencilError s (f / node_stride s) x) κ‖ ^ 2 ≤ node_majorant s (node_knot s g)
  · refine (le_sqrt (norm_nonneg _)
      (sum_nonneg fun p hp => mul_nonneg (power p hp) (by positivity))).1 (le.trans' ?_)
    --> ⊢ … ≤ max (node_knot_error s g) (node_knot_error s (g + 1)) + node_bend s * ((fun g => node_knot s g) (g + 1) - (fun g => node_knot s g) g) ^ 2 / 8 + (fun g => node_knot s g) (g + 1) * ↑(node_stride s) / 262144
    refine (norm_le_insert' ..).trans (add_le_add (norm_transfer_abs ▸ middle) ?_)
    --> ⊢ ‖… - transfer (stencilError s (f / node_stride s) y) κ‖ ≤ …
    simp only [transfer, stencilError, map_sub, sub_sub_sub_cancel_left,
      Finsupp.linearCombination_single, one_smul]
    --> ⊢ ‖cis (κ * y) - cis (κ * x)‖ ≤ node_knot s (g + 1) * ↑(node_stride s) / 262144
    grw [norm_cis_sub_cis_le, ← mul_sub, abs_mul, near, high, mul_div]
  --> ⊢ node_majorant s (node_knot s g) ≤ node_majorant s κ
  · exact sum_le_sum fun p hp =>
      mul_le_mul_of_nonneg_left (by grw [low, (even_two_mul p).pow_abs]) (power p hp)

end Jellium.Sharp.HigherOrder

end

end Jellium.Upper.Sharp.HigherOrder.Stencil

section Jellium.Upper.Sharp.HigherOrder.Mesh

/-!
# Interpolating Bessel functions and harmonics

The Bessel functions of all degrees form a unit vector, and so do the harmonics of all orders. As
their argument grows, this vector moves like a mixture of plane waves. So the squared error of
interpolation is a mean of that for plane waves, however many functions there are.

A *mesh* is an even grid of radii or of polar angles (`Meshes.py`), and a place `n` on it counts
`2¹⁷` fractions to a cell. The main statement is `MeshChecks.interpolate`.
-/

open MeasureTheory Real Finset Numerics Jellium.Math Jellium.Kick Jellium.Dipoles
open Jellium.Sharp.LeadingOrder Jellium.Sharp.Synth
open Finsupp (linearCombination linearCombination_apply)
open scoped Shortcuts InnerProductSpace

noncomputable section

namespace Jellium.Sharp.HigherOrder

/-- The functions that a mesh holds, at the radius or the angle `t`. A radial mesh has the degree
`a` at the wave number of node `b`, and an angular one has the order `a` of the degree `b`. -/
def meshFun (mesh b : ℕ) (t : ℝ) (a : ℕ) : ℝ :=
  if node_mesh_rule mesh < node_rules then rayleigh a (node_mesh_number mesh b * t)
  else node_harmonic a b t

/-- The stored values of a mesh's functions, after the filter. -/
def sharpened (mesh b point a : ℕ) : ℝ := twinAt 1 node_twin (node_line mesh point a) b / 2 ^ 26

/-- The kernel for the place `n`, which counts fractions of a cell. -/
abbrev kernelAt (mesh n : ℕ) : ℕ := node_kernel_at (node_mesh_stencil mesh) n

/-- The weights of the four points around the place `n`. -/
abbrev stencilWeight (mesh n : ℕ) : ℕ → ℕ :=
  node_weight (node_weights (kernelAt mesh n)) (node_whole (node_mesh_stencil mesh)) 4

/-- The weighted mean of the values `x` at the four points around the place `n`. -/
def stencilMean (mesh n : ℕ) (x : ℕ → ℝ) : ℝ :=
  ∑ u ∈ range 4,
    stencilWeight mesh n u / node_whole (node_mesh_stencil mesh) * x (n / 0x20000 + (3 - u))

/-- The interpolated value of `meshFun` at the place `n`. -/
abbrev blend (mesh n b a : ℕ) : ℝ := stencilMean mesh n (sharpened mesh b · a)

/-- The assertions of `Meshes.py`, and of what it imports. -/
structure MeshChecks : Prop extends StencilChecks, CombChecks where
  meshes : (∀ mesh < node_meshes, node_mesh_holds mesh = 1) ∧ ∀ p < node_end 3, 0 < node_twin p

variable {mesh point a b n : ℕ} {t : ℝ}

/-- The frequencies of the Bessel functions are spread evenly. -/
theorem sum_rayleigh_sq_le (μ : ℝ →₀ ℝ) (x h : ℝ) (s : Finset ℕ) :
    ∑ l ∈ s, linearCombination ℝ (fun t => rayleigh l (x + h * t)) μ ^ 2 ≤
      ∫ ω, ‖transfer μ ⟪onAxis h, ω⟫_ℝ‖ ^ 2 ∂𝕊 := by
  have pole (l) : node_harmonic 0 l 0 ^ 2 = 1 := by
    have off (m) : node_harmonic (m + 1) l 0 = 0 := by simp [node_harmonic]
    simpa [sum_range_succ', off, sq, legendre, gegenbauer_one] using sum_node_harmonic_mul l 0 0 0
  convert pow_le_pow_left₀ rss_nonneg
    (rss_partialWave_le (s ×ˢ {0}) (linearCombination ℝ
      (fun t => monopole (x + h * t) (polarRotation 0 0 (onAxis 1))) μ)) 2 using 1
  --> ⊢ … = (rss (s ×ˢ {0}) fun x_1 => (partialWave x_1) ((linearCombination ℝ fun t => monopole (x + h * t) ((polarRotation 0 0) (onAxis 1))) μ)) ^ 2
  · simp only [rss_sq, sum_product, sum_singleton, linearCombination_apply, Finsupp.sum, map_sum,
      LinearMap.map_smul_of_tower, ← sourceWaves.eq_1, sourceWaves_polar, Complex.real_smul,
      ← Complex.ofReal_mul, ← Complex.ofReal_sum, Complex.norm_real]
    --> ⊢ ∑ x_1 ∈ s, (∑ x_2 ∈ μ.support, μ x_2 • rayleigh x_1 (x + h * x_2)) ^ 2 = ∑ x_1 ∈ s, ‖∑ x_2 ∈ μ.support, μ x_2 * (rayleigh x_1 ((x + h * x_2) * 1) * node_harmonic (0 / 2) x_1 0 * node_phase (0 % 2) (↑(0 / 2) * 0))‖ ^ 2
    simp [node_phase, ← mul_assoc, ← sum_mul, mul_pow, pole]
  --> ⊢ … = ‖onDirs ((linearCombination ℝ fun t => monopole (x + h * t) ((polarRotation 0 0) (onAxis 1))) μ)‖ ^ 2
  · rw [norm_onDirs_sq]
    --> ⊢ … = ∫ (ω : Dir), ‖… ω‖ ^ 2 ∂𝕊
    congr! 3 with ω
    --> ω : Dir  ⊢ ‖transfer μ ⟪onAxis h, ↑ω⟫_ℝ‖ = …
    refine .trans (b := ‖starRingEnd ℂ (cis (x * ω.1 2) * transfer μ ⟪onAxis h, ω⟫_ℝ)‖) (by simp) ?_
    --> ⊢ ‖(starRingEnd ℂ) (cis (x * (↑ω).ofLp 2) * transfer μ ⟪onAxis h, ↑ω⟫_ℝ)‖ = …
    simp only [transfer, linearCombination_apply, Finsupp.sum, mul_sum, map_sum,
      ContinuousMap.sum_apply, mul_smul_comm]
    --> ⊢ ‖∑ x_1 ∈ μ.support, (starRingEnd ℂ) (μ x_1 • (cis (x * (↑ω).ofLp 2) * cis (⟪onAxis h, ↑ω⟫_ℝ * x_1)))‖ = ‖∑ i ∈ μ.support, (μ i • monopole (x + h * i) ((polarRotation 0 0) (onAxis 1))) ω‖
    congr! 2
    --> a✝ : x✝ ∈ μ.support
    --> ⊢ (starRingEnd ℂ) (μ x✝ • (cis (x * (↑ω).ofLp 2) * cis (⟪onAxis h, ↑ω⟫_ℝ * x✝))) = (μ x✝ • monopole (x + h * x✝) ((polarRotation 0 0) (onAxis 1))) ω
    simp [monopole, cis, ← Complex.exp_conj, ← Complex.exp_add, inner_space, polarRotation_apply,
      polarRotationFun, onAxis]
    --> ⊢ Complex.exp (-(↑x * ↑((↑ω).ofLp 2) * Complex.I) + -(↑h * ↑((↑ω).ofLp 2) * ↑x✝ * Complex.I)) = Complex.exp (-((↑x + ↑h * ↑x✝) * ↑((↑ω).ofLp 2) * Complex.I)) ∨ μ x✝ = 0
    left; /-> ⊢ Complex.exp (-(↑x * ↑((↑ω).ofLp 2) * Complex.I) + -(↑h * ↑((↑ω).ofLp 2) * ↑x✝ * Complex.I)) = Complex.exp (-((↑x + ↑h * ↑x✝) * ↑((↑ω).ofLp 2) * Complex.I)) -/ ring_nf

/-- The harmonics move along a meridian as they do along the equator, by the addition theorem. -/
theorem sum_node_harmonic_sq_le (μ : ℝ →₀ ℝ) (x h : ℝ) (l : ℕ) (s : Finset ℕ) :
    ∑ m ∈ s, linearCombination ℝ (fun t => node_harmonic m l (x + h * t)) μ ^ 2 ≤
      ∑ m ∈ range (l + 1), node_harmonic m l (π / 2) ^ 2 * ‖transfer μ (m * h)‖ ^ 2 := by
  simp only [transfer, linearCombination_apply, Finsupp.sum]
  --> ⊢ ∑ x_1 ∈ s, (∑ x_2 ∈ μ.support, μ x_2 • node_harmonic x_1 l (x + h * x_2)) ^ 2 ≤ ∑ x ∈ range (l + 1), node_harmonic x l (π / 2) ^ 2 * ‖∑ x_1 ∈ μ.support, μ x_1 • cis (↑x * h * x_1)‖ ^ 2
  grw [sum_le_sum_of_subset_of_nonneg (subset_union_right (s₁ := range (l + 1)))
      fun _ _ _ => sq_nonneg _,
    ← sum_subset subset_union_left fun m _ hm => by
      --> m : ℕ;  x✝ : m ∈ range (l + 1) ∪ s;  hm : m ∉ range (l + 1)
      --> ⊢ (∑ x_1 ∈ μ.support, μ x_1 • node_harmonic m l (x + h * x_1)) ^ 2 = 0
      simp [node_harmonic, mt mem_range_succ_iff.2 hm]]
  --> ⊢ ∑ x_1 ∈ range (l + 1), … ≤ …
  simp only [← real_inner_self_eq_norm_sq, sum_inner, inner_sum]
  --> ⊢ … ≤ ∑ x ∈ range (l + 1), node_harmonic x l (π / 2) ^ 2 * ∑ x_1 ∈ μ.support, ∑ i ∈ μ.support, ⟪μ i • cis (↑x * h * i), μ x_1 • cis (↑x * h * x_1)⟫_ℝ
  simp only [sq, sum_mul, mul_sum, sum_comm (s := range _)]
  --> ⊢ ∑ x_1 ∈ μ.support, ∑ y ∈ μ.support, ∑ x_2 ∈ range (l + 1), μ y • node_harmonic x_2 l (x + h * y) * μ x_1 • node_harmonic x_2 l (x + h * x_1) ≤ ∑ x ∈ μ.support, ∑ y ∈ μ.support, ∑ x_1 ∈ range (l + 1), node_harmonic x_1 l (π / 2) * node_harmonic x_1 l (π / 2) * ⟪μ y • cis (↑x_1 * h * y), μ x • cis (↑x_1 * h * x)⟫_ℝ
  refine (sum_congr rfl fun t _ => sum_congr rfl fun u _ => ?_).le
  --> t : ℝ;  x✝¹ : t ∈ μ.support;  u : ℝ;  x✝ : u ∈ μ.support
  --> ⊢ ∑ x_1 ∈ range (l + 1), μ u • node_harmonic x_1 l (x + h * u) * μ t • node_harmonic x_1 l (x + h * t) = ∑ x ∈ range (l + 1), node_harmonic x l (π / 2) * node_harmonic x l (π / 2) * ⟪μ u • cis (↑x * h * u), μ t • cis (↑x * h * t)⟫_ℝ
  have same := (sum_node_harmonic_mul l (x + h * t) (x + h * u) 0).trans
    (.trans (by simp [← cos_sub]) (sum_node_harmonic_mul l (π / 2) (π / 2) (h * t - h * u)).symm)
  --> same : ∑ m ∈ range (l + 1), node_harmonic m l (x + h * t) * node_harmonic m l (x + h * u) * cos (↑m * 0) = ∑ m ∈ range (l + 1), node_harmonic m l (π / 2) * node_harmonic m l (π / 2) * cos (↑m * (h * t - h * u))
  have wave (a b) : ⟪cis a, cis b⟫_ℝ = cos (b - a) := by simp [cis, cos_sub]
  convert congr(μ t * μ u * $same) using 1 <;>
    simp only [mul_sum, real_inner_smul_left, inner_smul_right, wave, mul_zero, cos_zero,
      smul_eq_mul] <;>
    exact sum_congr rfl fun _ _ => by ring_nf

/-- The functions for all `a` form a vector of norm at most 1. -/
theorem rss_meshFun_le (s : Finset ℕ) : rss s (meshFun mesh b t) ≤ 1 := by
  refine rss_le zero_le_one ?_
  --> ⊢ ∑ i ∈ s, ‖meshFun mesh b t i‖ ^ 2 ≤ 1 ^ 2
  unfold meshFun
  --> ⊢ ∑ i ∈ s, ‖if node_mesh_rule mesh < node_rules then rayleigh i (node_mesh_number mesh b * t) else node_harmonic i b t‖ ^ 2 ≤ 1 ^ 2
  split
  --> h✝ : node_mesh_rule mesh < node_rules
  --> ⊢ ∑ x ∈ s, ‖rayleigh x (node_mesh_number mesh b * t)‖ ^ 2 ≤ 1 ^ 2
  · simpa [transfer] using sum_rayleigh_sq_le (.single 0 1) (node_mesh_number mesh b * t) 0 s
  --> h✝ : ¬node_mesh_rule mesh < node_rules  ⊢ ∑ x ∈ s, ‖node_harmonic x b t‖ ^ 2 ≤ 1 ^ 2
  · have one := sum_node_harmonic_mul b (π / 2) (π / 2) 0
    --> one : ∑ m ∈ range (b + 1), node_harmonic m b (π / 2) * node_harmonic m b (π / 2) * cos (↑m * 0) = legendre b (cos (π / 2) * cos (π / 2) + sin (π / 2) * sin (π / 2) * cos 0)
    simp [← sq, legendre, gegenbauer_one] at one
    --> one : ∑ x ∈ range (b + 1), node_harmonic x b (π / 2) ^ 2 = 1
    simpa [transfer, one] using sum_node_harmonic_sq_le (.single 0 1) t 0 b s

/-- Twin `n` of a line knows where it is. -/
theorem mesh_index (hm : mesh < node_meshes) (hp : point < node_mesh_points mesh + 12)
    (ha : a < node_mesh_lines mesh) (hn : n < node_mesh_twins mesh) :
    letI p := node_line mesh point a + n; letI index := node_mesh_index mesh p
    p < node_end 3 ∧ node_owner shelfMeshes p = mesh ∧ index 0 = point ∧ index 1 = a ∧
    index 2 = n := by
  have lt := box_lt (box_lt hp ha) hn
  --> lt : (point * node_mesh_lines mesh + a) * node_mesh_twins mesh + n < (node_mesh_points mesh + 12) * node_mesh_lines mesh * node_mesh_twins mesh
  rw [node_line, add_assoc]
  refine ⟨place_lt hm lt, owner_eq hm lt, ?_⟩
  --> ⊢ node_mesh_index mesh (node_start 3 mesh + ((point * node_mesh_lines mesh + a) * node_mesh_twins mesh + n)) 0 = point ∧ node_mesh_index mesh (node_start 3 mesh + ((point * node_mesh_lines mesh + a) * node_mesh_twins mesh + n)) 1 = a ∧ node_mesh_index mesh (node_start 3 mesh + ((point * node_mesh_lines mesh + a) * node_mesh_twins mesh + n)) 2 = n
  simp +decide only [node_mesh_index, Nat.add_sub_cancel_left, box_eq hn, box_eq ha, ↓reduceIte]

theorem inside_twin (p : ℕ) : Inside 0x8000000 (node_twin p) := .ite inside_inside

/-- **The product of a line with a row of twins.** That row has the unit `u`, and the result `v`. -/
theorem near_line {A : ℕ → ℕ} {mid d k p : ℕ} {u v : ℝ} (hm : mesh < node_meshes)
    (hp : point < node_mesh_points mesh) (ha : a < node_mesh_lines mesh)
    (hn : 0 < n ∧ n ≤ node_mesh_twins mesh) (hk : node_skipped mesh a = k)
    (hA : ∀ p, Inside 0x8000000 (A p)) (hu : 0 ≤ u) (hv : v = u / 2 ^ 26 * d) :
    letI q := node_line mesh point a
    letI x := node_dot mid d (n - k)
      (∑ t ∈ range (n - k), node_area (A (p + k + t) + node_twin (q + k + t)))
      (∑ t ∈ range (n - k), node_excess (A (p + k + t))) (node_line_excess (q + (n - 1)))
    0 < x → |v * (x - mid) -
      ∑ j ∈ Ico (2 * k) (2 * n), sharpened mesh j point a * (u * twinAt 0 A p j)| ≤ v / 2 := by
  simp only [node_line_excess, mesh_index (n := n - 1) hm (hp.trans_le le_self_add) ha (by omega),
    Nat.add_sub_cancel, Nat.sub_add_cancel (m := 1) hn.1, hk, hv, sharpened,
    show ∀ x y, x / 2 ^ 26 * (u * y) = u / 2 ^ 26 * (x * y) from fun _ _ => by ring]
  --> ⊢ 0 < node_dot mid d (n - k) … … (∑ x ∈ range (n - k), node_excess (node_twin (node_line mesh point a + k + x))) → |u / 2 ^ 26 * ↑d * (↑(node_dot mid d (n - k) … … (∑ x ∈ range (n - k), node_excess (node_twin (node_line mesh point a + k + x)))) - ↑mid) - ∑ j ∈ Ico (2 * k) (2 * n), u / 2 ^ 26 * (twinAt 1 node_twin (node_line mesh point a) j * twinAt 0 A p j)| ≤ u / 2 ^ 26 * ↑d / 2
  rw [← mul_sum, mul_assoc, ← mul_sub, mul_div_assoc]
  --> ⊢ … → |u / 2 ^ 26 * (↑d * … - ∑ i ∈ Ico (2 * k) (2 * n), twinAt 1 node_twin (node_line mesh point a) i * twinAt 0 A p i)| ≤ u / 2 ^ 26 * (↑d / 2)
  exact fun pos => Sea.abs_mul_le (abs_of_nonneg (by positivity)).le (near_dot hA inside_twin pos)

/-- A radial sample errs by at most its last bit, if the phase grows by `t` in a step. -/
theorem isWord_radial_sample (ha : a < 256) (hp : point < 100012) (ht : t ∈ Set.Icc 0 100) :
    IsWord (node_radial_sample (synth_argument (512 * t)) point a)
      (2 ^ 31 * rayleigh a ((point - 7.5) * t)) 1 := by
  have near := abs_argument_sub_le (x := 512 * t) (by linarith [ht.1]) (by linarith [ht.2])
  --> near : |↑(synth_argument (512 * t)) - 2 ^ 46 * (512 * t)| ≤ 1
  generalize synth_argument _ = pace at *
  --> pace : ℕ;  near : |↑pace - 2 ^ 46 * (512 * t)| ≤ 1
  --> ⊢ IsWord (node_radial_sample pace point a) (2 ^ 31 * rayleigh a ((↑point - 7.5) * t)) 1
  unfold node_radial_sample
  --> ⊢ IsWord (have halves := synth_distance (2 * point) 15; have word := synth_wave_word a (pace / 1024 * halves + pace % 1024 * halves / 1024); min (sea_signed ((a + 1) / 2 + if point < 8 then a else 0) word) 4294967295) … 1
  extract_lets halves word
  -- The error of the pace grows with the number of half steps.
  --> halves word : ℕ  ⊢ IsWord (min … 4294967295) … 1
  have is : IsWord word (2 ^ 31 * wave a (halves * t / 2)) 1 := isWord_wave ha <| by
    --> ⊢ |↑(pace / 1024 * halves + pace % 1024 * halves / 1024) - 2 ^ 46 * (↑halves * t / 2)| ≤ 200
    have few : |(halves : ℝ)| ≤ 200100 := by norm_cast; /-> ⊢ halves ≤ 200100 -/ grind [synth_distance]
    have far := abs_le.1 (Sea.abs_mul_le near few)
    --> far : -(1 * 200100) ≤ (↑pace - 2 ^ 46 * (512 * t)) * ↑halves ∧ (↑pace - 2 ^ 46 * (512 * t)) * ↑halves ≤ 1 * 200100
    have round := Sea.div_bounds (d := 1024) (pace % 1024 * halves) (by simp)
    --> round : ↑1024 * ↑(pace % 1024 * halves / 1024) ≤ ↑(pace % 1024 * halves) ∧ ↑(pace % 1024 * halves) < ↑1024 * (↑(pace % 1024 * halves / 1024) + 1)
    rw [← pace.div_add_mod 1024] at far
    --> far : -(1 * 200100) ≤ (↑(1024 * (pace / 1024) + pace % 1024) - 2 ^ 46 * (512 * t)) * ↑halves ∧ (↑(1024 * (pace / 1024) + pace % 1024) - 2 ^ 46 * (512 * t)) * ↑halves ≤ 1 * 200100
    push_cast at far round ⊢
    --> far : -(1 * 200100) ≤ (1024 * ↑(pace / 1024) + ↑(pace % 1024) - 2 ^ 46 * (512 * t)) * ↑halves ∧ (1024 * ↑(pace / 1024) + ↑(pace % 1024) - 2 ^ 46 * (512 * t)) * ↑halves ≤ 1 * 200100
    --> round : 1024 * ↑(pace % 1024 * halves / 1024) ≤ ↑(pace % 1024) * ↑halves ∧ ↑(pace % 1024) * ↑halves < 1024 * …
    --> ⊢ |↑(pace / 1024) * ↑halves + ↑(pace % 1024 * halves / 1024) - 2 ^ 46 * (↑halves * t / 2)| ≤ 200
    exact abs_le.2 ⟨by linarith, by linarith⟩
  have sign : rayleigh a ((point - 7.5) * t) =
      (-1) ^ ((a + 1) / 2 + if point < 8 then a else 0) * wave a (halves * t / 2) := by
    rw [wave, pow_add, mul_comm (_ ^ (_ / 2)), mul_assoc, ← mul_assoc (_ ^ (_ / 2)), ← mul_pow]
    --> ⊢ rayleigh a ((↑point - 7.5) * t) = ((-1) ^ if point < 8 then a else 0) * ((-1 * -1) ^ ((a + 1) / 2) * rayleigh a (↑halves * t / 2))
    split_ifs with h
    --> h : point < 8
    --> ⊢ rayleigh a ((↑point - 7.5) * t) = (-1) ^ a * ((-1 * -1) ^ ((a + 1) / 2) * rayleigh a (↑halves * t / 2))
    · rw [show halves = 15 - 2 * point by grind [synth_distance], Nat.cast_sub (by omega)]
      --> ⊢ rayleigh a ((↑point - 7.5) * t) = (-1) ^ a * ((-1 * -1) ^ ((a + 1) / 2) * rayleigh a ((↑15 - ↑(2 * point)) * t / 2))
      simp only [neg_mul_neg, one_mul, one_pow, rayleigh, mul_left_comm _ √_, ← bessel_neg]
      --> ⊢ √(2 * ↑a + 1) * bessel a ((↑point - 7.5) * t) = √(2 * ↑a + 1) * bessel a (-((↑15 - ↑(2 * point)) * t / 2))
      congr 2; push_cast; /-> ⊢ (↑point - 7.5) * t = -((15 - 2 * ↑point) * t / 2) -/ ring
    --> h : ¬point < 8
    --> ⊢ rayleigh a ((↑point - 7.5) * t) = (-1) ^ 0 * ((-1 * -1) ^ ((a + 1) / 2) * rayleigh a (↑halves * t / 2))
    · rw [show halves = 2 * point - 15 by grind [synth_distance], Nat.cast_sub (by omega)]
      --> ⊢ rayleigh a ((↑point - 7.5) * t) = (-1) ^ 0 * ((-1 * -1) ^ ((a + 1) / 2) * rayleigh a ((↑(2 * point) - ↑15) * t / 2))
      push_cast; /-> ⊢ rayleigh a ((↑point - 7.5) * t) = (-1) ^ 0 * ((-1 * -1) ^ ((a + 1) / 2) * rayleigh a ((2 * ↑point - 15) * t / 2)) -/ ring_nf
  have facts := And.intro is.near (abs_wave_le (l := a) (x := halves * t / 2))
  --> facts : |bits word - 2 ^ 31 * wave a (↑halves * t / 2)| ≤ 1 ∧ |wave a (↑halves * t / 2)| ≤ 1
  rw [sign, neg_one_pow_eq_pow_mod_two, sea_signed]
  --> ⊢ IsWord (min (if … % 2 = 0 then word else 4294967296 - word) 4294967295) (2 ^ 31 * ((-1) ^ (((a + 1) / 2 + if point < 8 then a else 0) % 2) * wave a (↑halves * t / 2))) 1
  refine ⟨by omega, ?_⟩
  --> ⊢ |bits … - 2 ^ 31 * …| ≤ 1
  obtain e | e := Nat.mod_two_eq_zero_or_one ((a + 1) / 2 + if point < 8 then a else 0) <;>
    simp only [e, ↓reduceIte, one_ne_zero, bits, Nat.cast_min, Sea.cast_tsub] at facts ⊢ <;>
    clear * - facts <;> push_cast <;> grind

/-- What `node_mesh_holds` confirms about one mesh. -/
structure IsMesh (mesh : ℕ) : Prop where
  stencil_lt : node_mesh_stencil mesh < node_stencils
  scale_pos : 0 < node_mesh_scale mesh
  lines_le : node_mesh_lines mesh ≤ 256
  points_le : node_mesh_points mesh ≤ 100000
  knot_le : letI s := node_mesh_stencil mesh; node_knot s (node_knots s) ≤ 100
  twins_le : node_mesh_rule mesh < node_rules →
    2 * node_mesh_twins mesh ≤ node_nodes (node_mesh_rule mesh)
  /-- Its stencil has been tested on all the waves that occur. -/
  slow : ∀ b < 2 * node_mesh_twins mesh,
    letI s := node_mesh_stencil mesh
    node_mesh_number mesh b * node_step mesh < node_knot s (node_knots s)
  /-- Each error of interpolation is at most `1 / 16`. -/
  accurate : ∀ b < 2 * node_mesh_twins mesh, node_haze mesh b ≤ 0x10000000

namespace MeshChecks

variable (H : MeshChecks) (hm : mesh < node_meshes) (hb : b < 2 * node_mesh_twins mesh)
include H hm

theorem isMesh : IsMesh mesh :=
  have ⟨stencil, scale, lines, points, knot, twins, each⟩ := of_holds (H.meshes.1 _ hm)
  ⟨stencil, scale, lines, points, knot, (twins.resolve_left ·.not_ge), (each · · |>.1),
    (each · · |>.2)⟩

theorem stencil_holds : node_stencil_holds (node_mesh_stencil mesh) = 1 :=
  H.stencils.2 _ (H.isMesh hm).stencil_lt

theorem kernelAt_lt (n : ℕ) : kernelAt mesh n < 8 * 0x20000 :=
  Nat.lt_mul_of_div_lt
    ((kernel_at_eq ..).1.trans_lt ((H.isMesh hm).stencil_lt.trans H.stencils.1)) (by simp)

theorem sum_weight (n : ℕ) :
    ∑ u ∈ range 4, stencilWeight mesh n u = node_whole (node_mesh_stencil mesh) :=
  (weights_eq (H.stencil_holds hm) n).2

theorem mean_one (n : ℕ) : stencilMean mesh n 1 = 1 := by
  simp only [stencilMean, Pi.one_apply, mul_one]
  --> ⊢ ∑ x ∈ range 4, ↑(stencilWeight mesh n x) / ↑(node_whole (node_mesh_stencil mesh)) = 1
  rw [← sum_div, ← Nat.cast_sum, H.sum_weight hm, div_self (by unfold node_whole; /-> ⊢ ↑(if node_mesh_stencil mesh < 2 then 8192 else 131072) ≠ 0 -/ positivity)]

theorem mean_affine (c t : ℝ) (x : ℕ → ℝ) :
    stencilMean mesh n (fun p => c * (x p - t)) = c * (stencilMean mesh n x - t) := by
  have one := H.mean_one hm n
  --> one : stencilMean mesh n 1 = 1
  simp only [stencilMean, sum_range_succ, sum_range_zero, Pi.one_apply] at one ⊢
  --> one : 0 + ↑(stencilWeight mesh n 0) / ↑(node_whole (node_mesh_stencil mesh)) * 1 + ↑(stencilWeight mesh n 1) / ↑(node_whole (node_mesh_stencil mesh)) * 1 + ↑(stencilWeight mesh n 2) / ↑(node_whole (node_mesh_stencil mesh)) * 1 + ↑(stencilWeight mesh n 3) / ↑(node_whole (node_mesh_stencil mesh)) * 1 = 1
  --> ⊢ (long)
  linear_combination -c * t * one

/-- The weights are positive, so they don't amplify the error of a linear relation. -/
theorem near_mean {x y : ℕ → ℝ} {A : ℕ → ℕ → ℝ} {s : Finset ℕ}
    (h : ∀ p < n / 0x20000 + 4, |x p - ∑ j ∈ s, A j p * y j| ≤ t) :
    |stencilMean mesh n x - ∑ j ∈ s, stencilMean mesh n (A j) * y j| ≤ t := by
  simp only [stencilMean, sum_mul, sum_comm (s := s), mul_assoc, ← mul_sum, ← sum_sub_distrib,
    ← mul_sub, abs_le]
  --> ⊢ -t ≤ ∑ x_1 ∈ range 4, ↑(stencilWeight mesh n x_1) / ↑(node_whole (node_mesh_stencil mesh)) * (x (n / 131072 + (3 - x_1)) - ∑ i ∈ s, A i (n / 131072 + (3 - x_1)) * y i) ∧ ∑ x_1 ∈ range 4, ↑(stencilWeight mesh n x_1) / ↑(node_whole (node_mesh_stencil mesh)) * (x (n / 131072 + (3 - x_1)) - ∑ i ∈ s, A i (n / 131072 + (3 - x_1)) * y i) ≤ t
  exact (convex_Icc (𝕜 := ℝ) (-t) t).sum_mem (fun _ _ => by positivity)
    (by simpa [stencilMean] using H.mean_one hm n) fun _ _ => abs_le.1 (h _ (by omega))

theorem step_pos : 0 < node_step mesh := by
  have := (H.isMesh hm).scale_pos
  --> this : 0 < node_mesh_scale mesh
  unfold node_step; /-> ⊢ 0 < (if node_mesh_rule mesh < node_rules then 64 else π) / ↑(node_mesh_scale mesh) -/ split <;> positivity

include hb

theorem mesh_number_pos (h : node_mesh_rule mesh < node_rules) : 0 < node_mesh_number mesh b := by
  rw [node_mesh_number, ite_eq_left h]
  --> ⊢ 0 < node_number (node_first_node (node_mesh_rule mesh) + b)
  exact H.number_pos h (hb.trans_le ((H.isMesh hm).twins_le h))

/-- A sample is rounded once. -/
theorem isWord_sample (hp : point < node_mesh_points mesh + 12) (ha : a < node_mesh_lines mesh) :
    IsWord (sea_half (node_samples (node_line mesh point a + b / 2)) b)
      (2 ^ 31 * meshFun mesh b ((point - 7.5) * node_step mesh) a) 1 := by
  have is := H.isMesh hm
  --> is : IsMesh mesh
  have small := (norm_le_rss (mem_singleton_self a)).trans
    (rss_meshFun_le (mesh := mesh) (b := b) (t := (point - 7.5) * node_step mesh) _)
  --> small : ‖meshFun mesh b ((↑point - 7.5) * node_step mesh) a‖ ≤ 1
  unfold node_samples
  extract_lets _ _ _ sample
  --> sample : ℕ → ℕ  ⊢ IsWord (sea_half (synth_twin (sample 0) (sample 1)) b) … 1
  rw [half_twin (A := sample)
    (by simp only [sample, node_radial_sample]; split; /-> h✝ : node_mesh_rule mesh✝ < node_rules  ⊢ min (sea_signed ((a✝ + 1) / 2 + if point✝ < 8 then a✝ else 0) (synth_wave_word a✝ (node_pace mesh✝ (2 * node_mesh_index mesh✝ (node_line mesh point a + b / 2) 2 + 0) / 1024 * synth_distance (2 * point✝) 15 + node_pace mesh✝ (2 * node_mesh_index mesh✝ (node_line mesh point a + b / 2) 2 + 0) % 1024 * synth_distance (2 * point✝) 15 / 1024))) 4294967295 < 2 ^ 32 -/ exacts [by omega, (synth_word_spec _).1])]
  --> ⊢ IsWord (sample (b % 2)) (2 ^ 31 * meshFun mesh b ((↑point - 7.5) * node_step mesh) a) 1
  simp +zetaDelta only [mesh_index hm hp ha (Nat.div_lt_of_lt_mul hb), Nat.div_add_mod, meshFun,
    node_pace, hb, ite_true] at small ⊢
  --> small : ‖if node_mesh_rule mesh < node_rules then rayleigh a (node_mesh_number mesh b * ((↑point - 7.5) * node_step mesh)) else node_harmonic a b ((↑point - 7.5) * node_step mesh)‖ ≤ 1
  --> ⊢ IsWord (if node_mesh_rule mesh < node_rules then node_radial_sample (synth_argument (512 * (node_mesh_number mesh b * node_step mesh))) point a else synth_word (node_harmonic a b ((↑point - 7.5) * node_step mesh))) (2 ^ 31 * if node_mesh_rule mesh < node_rules then rayleigh a (node_mesh_number mesh b * ((↑point - 7.5) * node_step mesh)) else node_harmonic a b ((↑point - 7.5) * node_step mesh)) 1
  split_ifs at small ⊢ with h
  --> h : node_mesh_rule mesh < node_rules
  --> small : ‖rayleigh a (node_mesh_number mesh b * ((↑point - 7.5) * node_step mesh))‖ ≤ 1
  --> ⊢ IsWord (node_radial_sample … point a) (2 ^ 31 * …) 1
  · rw [mul_left_comm _ (_ - _)]
    --> ⊢ IsWord … (2 ^ 31 * rayleigh a ((↑point - 7.5) * (node_mesh_number mesh b * node_step mesh))) 1
    exact isWord_radial_sample (ha.trans_le is.lines_le) (by grind [is.points_le])
      ⟨(mul_pos (H.mesh_number_pos hm hb h) (H.step_pos hm)).le, (is.slow b hb).le.trans is.knot_le⟩
  --> h : ¬node_mesh_rule mesh < node_rules
  --> small : ‖node_harmonic a b ((↑point - 7.5) * node_step mesh)‖ ≤ 1
  --> ⊢ IsWord (synth_word …) (2 ^ 31 * …) 1
  · exact isWord_word small

/-- The rounding error of a filtered sample, which the checker has found to be in range. -/
theorem abs_sharpened_sub_le (hp : point < node_mesh_points mesh) (ha : a < node_mesh_lines mesh) :
    |sharpened mesh b point a -
      ∑ n ∈ range 13, meshFun mesh b (((point + n : ℕ) - 7.5) * node_step mesh) a *
        node_tap (node_mesh_stencil mesh) n| ≤ 1.1e-8 := by
  have index := mesh_index hm (hp.trans_le le_self_add) ha (Nat.div_lt_of_lt_mul hb)
  --> index : node_line mesh point a + b / 2 < node_end 3 ∧ node_owner 3 (node_line mesh point a + b / 2) = mesh ∧ node_mesh_index mesh (node_line mesh point a + b / 2) 0 = point ∧ node_mesh_index mesh (node_line mesh point a + b / 2) 1 = a ∧ node_mesh_index mesh (node_line mesh point a + b / 2) 2 = b / 2
  have near := norm_sum_le_of_le (range 13) fun n hn =>
    norm_mul_le_of_le (le_refl ‖node_tap (node_mesh_stencil mesh) n‖)
      (H.isWord_sample hm hb (point := point + n) (by grind) ha).near
  --> near : ‖∑ b_1 ∈ range 13, node_tap (node_mesh_stencil mesh) b_1 * (bits (sea_half (node_samples (node_line mesh (point + b_1) a + b / 2)) b) - 2 ^ 31 * meshFun mesh b ((↑(point + b_1) - 7.5) * node_step mesh) a)‖ ≤ ∑ b ∈ range 13, ‖node_tap (node_mesh_stencil mesh) b‖ * 1
  simp only [mul_sub _ (bits _), sum_sub_distrib, mul_rotate' _ (2 ^ 31 : ℝ), ← mul_sum, ← sum_mul,
    norm_eq_abs] at near
  --> near : |∑ x ∈ range 13, node_tap (node_mesh_stencil mesh) x * bits (sea_half (node_samples (node_line mesh (point + x) a + b / 2)) b) - 2 ^ 31 * ∑ i ∈ range 13, meshFun mesh b ((↑(point + i) - 7.5) * node_step mesh) a * node_tap (node_mesh_stencil mesh) i| ≤ (∑ i ∈ range 13, |node_tap (node_mesh_stencil mesh) i|) * 1
  obtain ⟨-, -, taps, -⟩ := of_holds (H.stencil_holds hm)
  --> taps : ∑ n ∈ range 13, |node_tap (node_mesh_stencil mesh) n| ≤ 6
  grw [taps] at near
  -- The filter amplifies the errors of the samples at most sixfold. Then we round its result `y`.
  --> near : |∑ x ∈ range 13, node_tap (node_mesh_stencil mesh) x * bits (sea_half (node_samples (node_line mesh (point + x) a + b / 2)) b) - 2 ^ 31 * ∑ i ∈ range 13, meshFun mesh b ((↑(point + i) - 7.5) * node_step mesh) a * node_tap (node_mesh_stencil mesh) i| ≤ 6 * 1
  let x e n := sea_half (node_samples (node_line mesh (point + n) a + b / 2)) e
  let tap := node_tap_word (node_mesh_stencil mesh)
  let plus e := ∑ n ∈ range 13, (tap n * x e n + 0x200000000000000)
  let minus e := ∑ n ∈ range 13, (0x4000000 * x e n + 0x80000000 * tap n)
  let y e := synth_round (plus e) (minus e) 0x20000000
  let lane e := y (1 - e) - 0x78000000
  have twin : node_twin (node_line mesh point a + b / 2) =
      node_inside 0x8000000 (lane 0) (lane 1) := by
    simp only [node_twin, index, hp, ite_true, lane, y, plus, minus, x, tap]
    simp only [node_line]
    ring_nf
  obtain ⟨eq, pos⟩ := twin ▸ half_inside (twin ▸ H.meshes.2 _ index.1) (b + 1)
  --> eq : sea_half (node_twin (node_line mesh point a + b / 2)) (b + 1) = lane ((b + 1) % 2)
  --> pos : 0 < lane ((b + 1) % 2)
  have same : y (1 - (b + 1) % 2) = y b := by
    simp only [show 1 - (b + 1) % 2 = b % 2 by omega, y, plus, minus, x, half_mod]
  simp only [lane, same] at eq pos
  -- The offsets of the words cancel in this difference, which is the exact filtered sum.
  --> eq : sea_half (node_twin (node_line mesh point a + b / 2)) (b + 1) = y b - 2013265920
  --> pos : 0 < y b - 2013265920
  have exact : (plus b - minus b : ℝ) =
      2 ^ 24 * ∑ n ∈ range 13, node_tap (node_mesh_stencil mesh) n * bits (x b n) := by
    push_cast [plus, minus, ← sum_sub_distrib, mul_sum, node_tap, bits, tap]
    --> ⊢ ∑ x_1 ∈ range 13, (↑(node_tap_word (node_mesh_stencil mesh) x_1) * ↑(x b x_1) + 144115188075855872 - (67108864 * ↑(x b x_1) + 2147483648 * ↑(node_tap_word (node_mesh_stencil mesh) x_1))) = ∑ i ∈ range 13, 2 ^ 24 * ((↑(node_tap_word (node_mesh_stencil mesh) i) / 16777216 - 4) * (↑(x b i) - 2 ^ 31))
    congr! 1; /-> a✝ : x✝ ∈ range 13  ⊢ ↑(node_tap_word (node_mesh_stencil mesh) x✝) * ↑(x b x✝) + 144115188075855872 - (67108864 * ↑(x b x✝) + 2147483648 * ↑(node_tap_word (node_mesh_stencil mesh) x✝)) = 2 ^ 24 * ((↑(node_tap_word (node_mesh_stencil mesh) x✝) / 16777216 - 4) * (↑(x b x✝) - 2 ^ 31)) -/ ring
  obtain ⟨low, high⟩ := synth_round_spec (d := 0x20000000) (plus b) (minus b) (by simp)
  --> low : (↑(plus b) - ↑(minus b)) / ↑536870912 - 1 / 2 ≤ bits (synth_round (plus b) (minus b) 536870912)
  --> high : bits (synth_round (plus b) (minus b) 536870912) ≤ max (-2 ^ 31) ((↑(plus b) - ↑(minus b)) / ↑536870912 + 1 / 2)
  have large : (0 : ℝ) < y b := mod_cast by omega
  rw [sharpened, twinAt, eq, Nat.cast_sub (by omega), Nat.cast_ofNat]
  --> ⊢ |(↑(y b) - 2013265920 - 2 ^ 27) / 2 ^ 26 - …| ≤ 11e-9
  rw [bits, exact, Nat.cast_ofNat] at low high
  --> low : (2 ^ 24 * ∑ n ∈ range 13, node_tap (node_mesh_stencil mesh) n * bits (x b n)) / 536870912 - 1 / 2 ≤ ↑… - 2 ^ 31
  --> high : ↑… - 2 ^ 31 ≤ max (-2 ^ 31) ((2 ^ 24 * ∑ n ∈ range 13, node_tap (node_mesh_stencil mesh) n * bits (x b n)) / 536870912 + 1 / 2)
  replace high := (le_max_iff.1 high).resolve_left (by linarith)
  --> high : ↑(synth_round (plus b) (minus b) 536870912) - 2 ^ 31 ≤ (2 ^ 24 * ∑ n ∈ range 13, node_tap (node_mesh_stencil mesh) n * bits (x b n)) / 536870912 + 1 / 2
  rw [abs_le] at near ⊢
  --> near : -(6 * 1) ≤ … ∧ ∑ x ∈ range 13, node_tap (node_mesh_stencil mesh) x * bits (sea_half (node_samples (node_line mesh (point + x) a + b / 2)) b) - 2 ^ 31 * ∑ i ∈ range 13, meshFun mesh b ((↑(point + i) - 7.5) * node_step mesh) a * node_tap (node_mesh_stencil mesh) i ≤ 6 * 1
  --> ⊢ -11e-9 ≤ … ∧ (↑(y b) - 2013265920 - 2 ^ 27) / 2 ^ 26 - ∑ n ∈ range 13, meshFun mesh b ((↑(point + n) - 7.5) * node_step mesh) a * node_tap (node_mesh_stencil mesh) n ≤ 11e-9
  constructor <;> linarith [near.1, near.2]

/-- The error of a stencil, before any rounding. -/
theorem rss_stencil_le {μ : ℝ →₀ ℝ} (h :
      letI s := node_mesh_stencil mesh
      ∀ κ, |κ| < node_knot s (node_knots s) → ‖transfer μ κ‖ ^ 2 ≤ node_majorant s κ)
    (x : ℝ) (s : Finset ℕ) :
    rss s (fun a => linearCombination ℝ (fun t => meshFun mesh b (x + node_step mesh * t) a) μ) ≤
      node_mesh_error mesh b - 2e-7 := by
  have slow := (H.isMesh hm).slow b hb
  --> slow : node_mesh_number mesh b * node_step mesh < node_knot (node_mesh_stencil mesh) (node_knots (node_mesh_stencil mesh))
  have := H.step_pos hm
  --> this : 0 < node_step mesh
  simp only [node_mesh_error, add_sub_cancel_left, rss, meshFun, norm_eq_abs, sq_abs]
  refine sqrt_le_sqrt ?_
  split
  --> h✝ : node_mesh_rule mesh < node_rules
  --> ⊢ ∑ x_1 ∈ s, (linearCombination ℝ fun t => rayleigh x_1 (node_mesh_number mesh b * (x + node_step mesh * t))) μ ^ 2 ≤ ∑ p ∈ range node_powers, node_power (node_mesh_stencil mesh) p * (node_mesh_number mesh b * node_step mesh) ^ (2 * p) / (2 * ↑p + 1)
  · have pos := mul_pos (H.mesh_number_pos hm hb ‹_›) this
    --> pos : 0 < node_mesh_number mesh b * node_step mesh
    simp only [mul_add, ← mul_assoc]
    --> ⊢ ∑ x_1 ∈ s, (linearCombination ℝ fun t => rayleigh x_1 (node_mesh_number mesh b * x + node_mesh_number mesh b * node_step mesh * t)) μ ^ 2 ≤ …
    refine (sum_rayleigh_sq_le ..).trans ((integral_mono_of_nonneg (.of_forall fun _ => sq_nonneg _)
        ?_ (.of_forall fun ω : Dir => h _ ((ω.abs_inner_le _).trans_lt ?_))).trans_eq ?_) <;>
      simp only [node_majorant, norm_onAxis, abs_of_pos pos, slow]
    --> ⊢ Integrable (fun ω => ∑ p ∈ range node_powers, … * ⟪onAxis …, ↑ω⟫_ℝ ^ (2 * p)) 𝕊
    · exact integrable_dirs
    --> ⊢ ∫ (a : Dir), ∑ p ∈ range node_powers, … * ⟪onAxis …, ↑a⟫_ℝ ^ (2 * p) ∂𝕊 = ∑ p ∈ range node_powers, node_power (node_mesh_stencil mesh) p * (node_mesh_number mesh b * node_step mesh) ^ (2 * p) / (2 * ↑p + 1)
    rw [integral_finsetSum _ fun _ _ => by exact integrable_dirs]
    --> ⊢ ∑ i ∈ range node_powers, ∫ (a : Dir), node_power (node_mesh_stencil mesh) i * … ^ (2 * i) ∂𝕊 = …
    simp only [integral_const_mul, mean_inner_pow, norm_onAxis, abs_of_pos pos, mul_div]
  --> h✝ : ¬node_mesh_rule mesh < node_rules
  --> ⊢ ∑ x_1 ∈ s, (linearCombination ℝ fun t => node_harmonic x_1 b (x + node_step mesh * t)) μ ^ 2 ≤ ∑ m ∈ range (b + 1), node_harmonic m b (π / 2) ^ 2 * node_majorant (node_mesh_stencil mesh) (↑m * node_step mesh)
  · refine (sum_node_harmonic_sq_le ..).trans (sum_le_sum fun m le =>
      mul_le_mul_of_nonneg_left (h _ (slow.trans_le' ?_)) (sq_nonneg _))
    --> m : ℕ;  le : m ∈ range (b + 1)  ⊢ |↑m * node_step mesh| ≤ node_mesh_number mesh b * node_step mesh
    grw [abs_of_nonneg (by positivity), mem_range_succ_iff.1 le, node_mesh_number, ite_eq_right ‹_›]

/-- `node_haze` covers the errors of interpolation and of a source's place, and is at most
`1 / 16`. -/
theorem le_haze :
    (node_haze mesh b : ℝ) ≤ 0x10000000 ∧
    node_mesh_error mesh b +
        (if node_mesh_rule mesh < node_rules then 3.5e-6 * node_mesh_number mesh b else 0) ≤
      node_haze mesh b / 2 ^ 32 := by
  have slip {t : ℝ} (h : light_slip (min 1 t) ≤ 0x10000000) : t ≤ light_slip (min 1 t) / 2 ^ 32 :=
    (min_le_iff.1 (le_slip (min_le_of_left_le (by norm_num)))).resolve_left (by grw [h]; /-> t : ℝ;  h : light_slip (min 1 t) ≤ 268435456  ⊢ ¬1 ≤ ↑268435456 / 2 ^ 32 -/ norm_num)
  have small := (H.isMesh hm).accurate b hb
  --> small : node_haze mesh b ≤ 268435456
  refine ⟨mod_cast small, ?_⟩
  --> ⊢ (node_mesh_error mesh b + if node_mesh_rule mesh < node_rules then 35e-7 * node_mesh_number mesh b else 0) ≤ ↑(node_haze mesh b) / 2 ^ 32
  rw [node_haze, ite_eq_left hb] at small ⊢
  --> small : light_slip (min 1 (node_mesh_error mesh b + if node_mesh_rule mesh < node_rules then 35e-7 * node_mesh_number mesh b else 0)) ≤ 268435456
  --> ⊢ … ≤ ↑(light_slip (min 1 (node_mesh_error mesh b + if node_mesh_rule mesh < node_rules then 35e-7 * node_mesh_number mesh b else 0))) / 2 ^ 32
  exact le_of_eq_of_le (by norm_num) (slip small)

variable (hn : n / 0x20000 + 4 ≤ node_mesh_points mesh)
  (ht : 2 ^ 17 * (t / node_step mesh + 1 / 2) ∈ Set.Icc (n : ℝ) (n + 1))
include hn ht

/-- **Interpolation on a mesh.** If the place `n` stands for `t`, then `node_mesh_error` bounds the
errors for all `a` together. -/
theorem interpolate :
    rss (range (node_mesh_lines mesh)) (fun a => blend mesh n b a - meshFun mesh b t a) ≤
      node_mesh_error mesh b := by
  have hf : n % 0x20000 ≤ 0x1FFFF := by omega
  rw [← n.div_add_mod 0x20000] at ht
  --> ht : … ∈ Set.Icc (↑(131072 * (n / 131072) + n % 131072)) (↑(131072 * (n / 131072) + n % 131072) + 1)
  push_cast at ht
  --> ht : … ∈ Set.Icc (131072 * ↑(n / 131072) + ↑(n % 131072)) (131072 * ↑(n / 131072) + ↑(n % 131072) + 1)
  have exact := H.rss_stencil_le hm hb
    (fun _ => norm_transfer_sq_le (H.stencil_holds hm) hf
      (x := t / node_step mesh - (n / 0x20000 : ℕ)) ⟨by linarith [ht.1], by linarith [ht.2]⟩)
    (node_step mesh * (n / 0x20000 : ℕ)) (range (node_mesh_lines mesh))
  --> exact : (rss (range (node_mesh_lines mesh)) fun a => (linearCombination ℝ fun t => meshFun mesh b (node_step mesh * ↑(n / 131072) + node_step mesh * t) a) (stencilError (node_mesh_stencil mesh) (n % 131072 / node_stride (node_mesh_stencil mesh)) (t / node_step mesh - ↑(n / 131072)))) ≤ node_mesh_error mesh b - 2e-7
  refine (rss_triangle (rss_le_card (by norm_num) fun a ha => H.near_mean hm fun p hp =>
      H.abs_sharpened_sub_le hm hb (hp.trans_le hn) (mem_range.1 ha))
    (le_of_eq_of_le (congrArg _ (funext fun a => ?_)) exact)).trans ?_
  --> a : ℕ
  --> ⊢ ∑ j ∈ range 13, (stencilMean mesh n fun p => meshFun mesh b ((↑(p + j) - 7.5) * node_step mesh) a) * node_tap (node_mesh_stencil mesh) j - meshFun mesh b t a = (linearCombination ℝ fun t => meshFun mesh b (node_step mesh * ↑(n / 131072) + node_step mesh * t) a) (stencilError (node_mesh_stencil mesh) (n % 131072 / node_stride (node_mesh_stencil mesh)) (t / node_step mesh - ↑(n / 131072)))
  · simp only [stencilError, map_sub, map_sum, Finsupp.linearCombination_single, one_smul,
      ← mul_add, add_sub_cancel, mul_div_cancel₀ _ (H.step_pos hm).ne', stencilMean, sum_mul]
    rw [sum_comm]
    congr! 3 with u hu
    --> u : ℕ;  hu : u ∈ range 4;  a✝ : x✝ ∈ range 13
    --> ⊢ ↑(stencilWeight mesh n u) / ↑(node_whole (node_mesh_stencil mesh)) * meshFun mesh b ((↑(n / 131072 + (3 - u) + x✝) - 7.5) * node_step mesh) a * node_tap (node_mesh_stencil mesh) x✝ = (kernelWeight (node_mesh_stencil mesh) … u * node_tap (node_mesh_stencil mesh) x✝) • meshFun mesh b (node_step mesh * (↑(n / 131072) + (↑x✝ - 4.5 - ↑u))) a
    push_cast [(weights_eq (H.stencil_holds hm) n).1 u hu, mem_range_succ_iff.1 hu, smul_eq_mul,
      kernelWeight]
    --> ⊢ ↑(node_kernel (node_mesh_stencil mesh) … u) / ↑(node_whole (node_mesh_stencil mesh)) * meshFun mesh b ((↑(n / 131072) + (3 - ↑u) + ↑x✝ - 7.5) * node_step mesh) a * … = ↑(node_kernel (node_mesh_stencil mesh) (n % 131072 / node_stride (node_mesh_stencil mesh)) u) / ↑(node_whole (node_mesh_stencil mesh)) * node_tap (node_mesh_stencil mesh) x✝ * …
    ring_nf
  --> ⊢ 11e-9 * √↑(#(range (node_mesh_lines mesh))) + (node_mesh_error mesh b - 2e-7) ≤ node_mesh_error mesh b
  · grw [card_range, (H.isMesh hm).lines_le]
    --> ⊢ 11e-9 * √↑256 + (node_mesh_error mesh b - 2e-7) ≤ node_mesh_error mesh b
    norm_num; /-> ⊢ 11 / 62500000 + (node_mesh_error mesh b - 1 / 5000000) ≤ node_mesh_error mesh b -/ linarith

/-- The interpolated functions are almost a unit vector too. -/
theorem rss_blend_le : rss (range (node_mesh_lines mesh)) (blend mesh n b) ≤ 1 + 1 / 16 := by
  refine rss_le_add (rss_meshFun_le _) ((H.interpolate hm hb hn ht).trans ?_)
    fun _ _ => norm_le_insert' ..
  --> ⊢ node_mesh_error mesh b ≤ 1 / 16
  obtain ⟨small, le⟩ := H.le_haze hm hb
  --> small : ↑(node_haze mesh b) ≤ 268435456
  --> le : (node_mesh_error mesh b + if node_mesh_rule mesh < node_rules then 35e-7 * node_mesh_number mesh b else 0) ≤ ↑(node_haze mesh b) / 2 ^ 32
  split_ifs at le with h <;> [linarith [H.mesh_number_pos hm hb h]; linarith]

end Jellium.Sharp.HigherOrder.MeshChecks

end

end Jellium.Upper.Sharp.HigherOrder.Mesh

section Jellium.Upper.Sharp.HigherOrder.Bank

/-!
# The overlaps of two bands, as sums over nodes

We replace the functions by their tables, drop the terms that the combs can't integrate, and apply
Gauss's rule. Each step changes the matrix of overlaps a little.

`Lists.lean` explains banks and places. At one node, a function becomes a function of the momentum's
direction, its `nodeAmplitude`. The main statement is `IsBank.le_gap`, which justifies `node_gap` of
`Banks.py`.
-/

open Finset Numerics Jellium.Math Jellium.Kick Jellium.Dipoles Jellium.Sharp.Sea
  Jellium.Sharp.LeadingOrder
open Jellium.Math (Dir)
open Complex (I)
open scoped ComplexConjugate ComplexInnerProductSpace

noncomputable section

namespace Jellium.Sharp.HigherOrder

/-- The functions `V` satisfy Bessel's inequality, with the constant `a`. -/
def BesselLe (s : Finset ℕ) (V : ℕ → Orbital) (a : ℝ) : Prop := ∀ v, rss s (⟪V ·, v⟫) ≤ a * ‖v‖

section

variable {s t : Finset ℕ} {a b : ℝ} {V W : ℕ → Orbital} {k : ℕ}

theorem BesselLe.of_rss (h : rss s V ≤ a) : BesselLe s V a := fun v => by
  --> ⊢ (rss s fun x => ⟪V x, v⟫) ≤ a * ‖v‖
  grw [rss_le_mul (y := V) (norm_nonneg v) fun _ _ => by grw [norm_inner_le_norm, mul_comm], h,
    mul_comm]

theorem BesselLe.nonneg (h : BesselLe s V a) : 0 ≤ a := by
  have := rss_nonneg.trans (h (basis 0 0 0 0))
  --> this : 0 ≤ a * ‖basis 0 0 0 0‖
  rw [norm_eq_sqrt_re_inner (𝕜 := ℂ), inner_basis (by simp) (by simp) rfl] at this
  --> this : 0 ≤ a * √(RCLike.re (if (0 = 0 ∧ 0 = 0 ∧ 0 = 0) ∧ 0 = 0 then 1 else 0))
  simpa

/-- The constant of Bessel's inequality also bounds the norm of each function. -/
theorem BesselLe.norm_le (h : BesselLe t W b) (hk : k ∈ t) : ‖W k‖ ≤ b := by
  have own := (norm_le_rss hk).trans (h (W k))
  --> own : ‖⟪W k, W k⟫‖ ≤ b * ‖W k‖
  rw [← inner_self_re_eq_norm, inner_self_eq_norm_sq] at own
  --> own : ‖W k‖ ^ 2 ≤ b * ‖W k‖
  nlinarith [h.nonneg]

/-- The overlaps of the functions `V` with one of the functions `W`, after any motion. -/
theorem BesselLe.overlaps (h : BesselLe s V a) (h' : BesselLe t W b) (g : RigidMotion)
    (hk : k ∈ t) : rss s (⟪V ·, transport g (W k)⟫) ≤ a * b := by
  have := h.nonneg
  --> this : 0 ≤ a
  grw [h _, norm_transport, h'.norm_le hk]

end

/-! ### The terms of a table -/

/-- This is 1, except for the sine of order 0. -/
def live (k : ℕ) : ℝ := (if k = 1 then 0 else 1 : ℕ)

/-- A coefficient of function `i` of a bank. -/
def bankCoeff (bank i s l n : ℕ) : ℂ :=
  ⟨node_coeff (node_list bank) i s l n 0, node_coeff (node_list bank) i s l n 1⟩

/-- The terms `N l` of place `i`, on panel number `s`. -/
def someTerms (bank i s : ℕ) (N : ℕ → Finset ℕ) : Orbital :=
  ∑ l ∈ range node_most_degrees, ∑ n ∈ N l, bankCoeff bank (i / 2) s l n •
    basisTerm (node_first_panel (node_list bank) + 2 * s) (l, orderIndex bank i) n

/-- All the terms of place `i` on panel number `s`. -/
def allTerms (bank s i : ℕ) : Orbital :=
  someTerms bank i s fun l => range (node_terms (node_list bank) (i / 2) s l)

/-- The terms that the bank keeps. -/
def keptTerms (bank s i : ℕ) : Orbital :=
  someTerms bank i s fun l => range (node_kept bank (i / 2) s l)

/-- The sum of the moduli of the kept coefficients. -/
def keptModuli (bank s i : ℕ) : ℝ :=
  ∑ l ∈ range node_most_degrees, ∑ n ∈ range (node_kept bank (i / 2) s l),
    live (orderIndex bank i) * ‖bankCoeff bank (i / 2) s l n‖

/-- Partial wave `l` of function `i` at a node, times the root of its weight. -/
def nodeWave (bank i node l : ℕ) : ℂ :=
  letI comb := node_comb node
  ∑ n ∈ range (node_kept bank i (comb % node_panels) l),
    node_profile (node_profile_row comb (node - node_start shelfNodes comb) l + n) •
      (I ^ l * bankCoeff bank i (comb % node_panels) l n)

/-- Place `i` at the wave number of a node, as a function of the momentum's direction. -/
def nodeAmplitude (bank i node : ℕ) : C(Dir, ℂ) :=
  ∑ l ∈ range node_most_degrees, nodeWave bank (i / 2) node l • multipole (l, orderIndex bank i)

variable {bank sender b c i j k l l' n n' s s' t node : ℕ} {g : RigidMotion}

theorem live_nonneg (k : ℕ) : 0 ≤ live k := Nat.cast_nonneg _

theorem keptModuli_nonneg : 0 ≤ keptModuli bank s i := by unfold keptModuli live; /-> ⊢ 0 ≤ ∑ l ∈ range node_most_degrees, ∑ n ∈ range (node_kept bank (i / 2) s l), ↑(if orderIndex bank i = 1 then 0 else 1) * ‖bankCoeff bank (i / 2) s l n‖ -/ positivity

theorem listTab_eq : listTab (node_list bank) i = ∑ s ∈ range node_panels, allTerms bank s i := by
  simp only [listTab, allTerms, someTerms, basisTerm, orderIndex_eq, bankCoeff]

theorem orderIndex_le (h : n ∈ range (node_terms (node_list bank) (i / 2) s l)) :
    orderIndex bank i / 2 ≤ l := by
  rw [orderIndex_eq.1]; /-> ⊢ node_order (node_list bank) (i / 2) ≤ l -/ grind [node_terms, node_order]

theorem kept_subset :
    range (node_kept bank i s l) ⊆ range (node_terms (node_list bank) i s l) := by grind [node_kept]

theorem kept_le_below :
    node_kept bank i s l ≤
      letI comb := node_bank_rule bank * node_panels + s
      node_below comb (node_cap comb (if bank < node_receivers then 0 else 1)) l := by
  grind [node_kept]

theorem kept_le_terms :
    node_kept bank i s l ≤
      letI comb := node_bank_rule bank * node_panels + s
      node_below comb (node_comb_terms comb) l :=
  kept_le_below.trans (below_le _ (by grind))

theorem kept_eq_zero (h : l < node_order (node_list bank) i ∨ node_bank_degrees bank ≤ l) :
    node_kept bank i s l = 0 := by grind [node_kept, node_terms, node_order]

theorem nodeWave_eq_zero (h : l < node_order (node_list bank) i ∨ node_bank_degrees bank ≤ l) :
    nodeWave bank i node l = 0 := by simp [nodeWave, kept_eq_zero h]

/-- The terms of one order are orthonormal, unless they vanish. -/
theorem inner_basisTerm (h : k / 2 ≤ l) (h' : k / 2 ≤ l') :
    ⟪basisTerm c (l, k) n, basisTerm c (l', k) n'⟫ =
      (if l = l' ∧ n = n' then live k else 0 : ℝ) := by
  have dead : k = 1 ↔ k / 2 = 0 ∧ k % 2 = 1 := by omega
  simp only [basisTerm, live, dead]
  --> ⊢ ⟪realBasis c l n (k / 2) (k % 2), realBasis c l' n' (k / 2) (k % 2)⟫ = ↑(if l = l' ∧ n = n' then ↑(if k / 2 = 0 ∧ k % 2 = 1 then 0 else 1) else 0)
  generalize k / 2 = m at *
  --> m : ℕ;  h : m ≤ l;  h' : m ≤ l';  dead : k = 1 ↔ m = 0 ∧ k % 2 = 1
  --> ⊢ ⟪realBasis c l n m (k % 2), realBasis c l' n' m (k % 2)⟫ = ↑(if l = l' ∧ n = n' then ↑(if m = 0 ∧ k % 2 = 1 then 0 else 1) else 0)
  simp (disch := omega) only [realBasis, inner_smul_left, inner_smul_right, inner_add_left,
    inner_add_right, inner_basis, self_eq_neg, neg_eq_self, Nat.cast_eq_zero]
  have two : (√2 : ℂ) ^ 2 = 2 := mod_cast Real.sq_sqrt two_pos.le
  by_cases e : l = l' ∧ n = n'; swap
  --> e : ¬(l = l' ∧ n = n')  ⊢ (long)
  · rcases not_and_or.1 e with e | e <;> simp [e]
  --> e : l = l' ∧ n = n'  ⊢ (long)
  rcases k.mod_two_eq_zero_or_one with odd | odd <;> cases m <;> simp [e, odd, map_ofNat] <;>
    grind [Complex.I_sq]

theorem norm_multipole_le_live : ‖onDirs (multipole (l, k))‖ ≤ live k := by
  rw [norm_eq_sqrt_re_inner (𝕜 := ℂ), inner_multipole, live]
  --> ⊢ √(RCLike.re (if (l, k) = (l, k) ∧ (l, k).2 / 2 ≤ (l, k).1 ∧ (l, k).2 ≠ 1 then 1 else 0)) ≤ ↑(if k = 1 then 0 else 1)
  split_ifs <;> simp_all

/-- Each function of a band has two places, unless its order is 0. -/
theorem rss_band_le {E : Type} [SeminormedAddCommGroup E] {x : ℕ → E} (f : ℕ → ℝ)
    (h : ∀ i, ‖x i‖ ^ 2 ≤ live (orderIndex bank i) ^ 2 * f (i / 2)) :
    rss (band b) x ≤ √(∑ i ∈ range (node_width b),
      (min (node_order (node_list bank) (mode_cut b + i) + 1) 2 : ℕ) * f (mode_cut b + i)) := by
  rw [rss, sum_band, Synth.sum_range_pairs]
  --> ⊢ √(∑ i ∈ range (node_width b), (‖x (2 * mode_cut b + 2 * i)‖ ^ 2 + ‖x (2 * mode_cut b + (2 * i + 1))‖ ^ 2)) ≤ …
  gcongr with i
  --> i : ℕ;  a✝ : i ∈ range (node_width b)  ⊢ ‖x (2 * mode_cut b + 2 * i)‖ ^ 2 + … ≤ …
  grw [h, h, ← add_assoc, ← mul_add]
  --> ⊢ live (orderIndex bank (2 * (mode_cut b + i))) ^ 2 * f (2 * (mode_cut b + i) / 2) + live (orderIndex bank (2 * (mode_cut b + i) + 1)) ^ 2 * f ((2 * (mode_cut b + i) + 1) / 2) ≤ …
  generalize mode_cut b + i = j
  --> j : ℕ
  --> ⊢ live (orderIndex bank (2 * j)) ^ 2 * f (2 * j / 2) + live (orderIndex bank (2 * j + 1)) ^ 2 * f ((2 * j + 1) / 2) ≤ ↑(min (node_order (node_list bank) j + 1) 2) * f j
  cases e : node_order (node_list bank) j <;>
    simp [live, orderIndex, Nat.mul_add_div, e, two_mul (f j)]

/-- Pythagoras's theorem, for all terms (0) or for the dropped ones (1). -/
theorem besselLe_someTerms (hb : b < node_bank_bands bank) (what : ℕ) (hw : what ≤ 1)
    {N : ℕ → ℕ → Finset ℕ}
    (h : ∀ i l,
      N i l ⊆ Ico (what * node_kept bank (i / 2) s l) (node_terms (node_list bank) (i / 2) s l)) :
    BesselLe (band b) (fun i => someTerms bank i s (N i)) (node_band_size bank b s what) := by
  simp only [node_band_size, hb, show what ≠ 2 by omega, ite_true, ite_false, max_eq_right hw,
    pow_one]
  --> ⊢ BesselLe (band b) (fun i => someTerms bank i s (N i)) √(∑ x ∈ range (node_width b), ↑(min (node_order (node_list bank) (mode_cut b + x) + 1) 2) * ∑ x_1 ∈ range node_most_degrees, ∑ n ∈ range (node_terms (node_list bank) (mode_cut b + x) s x_1), ∑ part ∈ range 2, if n < what * node_kept bank (mode_cut b + x) s x_1 then 0 else node_coeff (node_list bank) (mode_cut b + x) s x_1 n part ^ 2)
  refine .of_rss (rss_band_le (fun i =>
      ∑ l ∈ range node_most_degrees, ∑ n ∈ range (node_terms (node_list bank) i s l), ∑ p ∈ range 2,
        if n < what * node_kept bank i s l then 0 else node_coeff (node_list bank) i s l n p ^ 2)
    fun i => ?_)
  --> i : ℕ
  --> ⊢ ‖someTerms bank i s (N i)‖ ^ 2 ≤ live (orderIndex bank i) ^ 2 * ∑ l ∈ range node_most_degrees, ∑ n ∈ range (node_terms (node_list bank) (i / 2) s l), ∑ p ∈ range 2, if n < what * node_kept bank (i / 2) s l then 0 else node_coeff (node_list bank) (i / 2) s l n p ^ 2
  have low (x) (hx : x ∈ (range node_most_degrees).sigma (N i)) : orderIndex bank i / 2 ≤ x.1 :=
    orderIndex_le (mem_range.2 (mem_Ico.1 (h _ _ (mem_sigma.1 hx).2)).2)
  grw [someTerms, sum_sigma',
    norm_combination_le (live_nonneg (orderIndex bank i)) (fun x hx => ?_) fun x hx y hy ne => ?_,
    mul_pow, rss_sq, sum_sigma]
  --> ⊢ live (orderIndex bank i) ^ 2 * ∑ a ∈ range node_most_degrees, ∑ s_1 ∈ N i a, ‖bankCoeff bank (i / 2) s ⟨a, s_1⟩.fst ⟨a, s_1⟩.snd‖ ^ 2 ≤ …
  · gcongr _ * ∑ l ∈ _, ?_
    --> l : ℕ;  a✝ : l ∈ range node_most_degrees
    --> ⊢ ∑ s_1 ∈ N i l, ‖bankCoeff bank (i / 2) s ⟨l, s_1⟩.fst ⟨l, s_1⟩.snd‖ ^ 2 ≤ …
    refine (sum_congr rfl fun n hn => ?_).trans_le
      (sum_le_sum_of_subset_of_nonneg ((h i l).trans (by grind)) fun _ _ _ => by positivity)
    --> n : ℕ;  hn : n ∈ N i l  ⊢ ‖bankCoeff bank (i / 2) s ⟨l, n⟩.fst ⟨l, n⟩.snd‖ ^ 2 = …
    simp [(mem_Ico.1 (h _ _ hn)).1.not_gt, sum_range_succ, Complex.sq_norm, bankCoeff, ← sq]
  --> x : (_ : ℕ) × ℕ;  hx : x ∈ (range node_most_degrees).sigma (N i)
  --> ⊢ ‖basisTerm (node_first_panel (node_list bank) + 2 * s) (x.fst, orderIndex bank i) x.snd‖ ≤ live (orderIndex bank i)
  · rw [norm_eq_sqrt_re_inner (𝕜 := ℂ), inner_basisTerm (low x hx) (low x hx), live]
    --> ⊢ √(RCLike.re ↑(if x.fst = x.fst ∧ x.snd = x.snd then ↑(if orderIndex bank i = 1 then 0 else 1) else 0)) ≤ ↑(if orderIndex bank i = 1 then 0 else 1)
    split_ifs <;> simp
  --> x : (_ : ℕ) × ℕ;  hx : x ∈ (range node_most_degrees).sigma (N i);  y : (_ : ℕ) × ℕ
  --> hy : y ∈ (range node_most_degrees).sigma (N i);  ne : y ≠ x
  --> ⊢ ⟪basisTerm (node_first_panel (node_list bank) + 2 * s) (y.fst, orderIndex bank i) y.snd, basisTerm (node_first_panel (node_list bank) + 2 * s) (x.fst, orderIndex bank i) x.snd⟫ = 0
  · rw [inner_basisTerm (low y hy) (low x hx), ite_eq_right (by simpa [Sigma.ext_iff] using ne)]
    --> ⊢ ↑0 = 0
    rfl

/-- `node_band_size` bounds all the terms of a band, the kept ones, and the dropped ones. -/
theorem besselLe_terms (hb : b < node_bank_bands bank) (s : ℕ) :
    BesselLe (band b) (allTerms bank s) (node_band_size bank b s 0) ∧
    BesselLe (band b) (keptTerms bank s) (node_band_size bank b s 0) ∧
    BesselLe (band b) (allTerms bank s - keptTerms bank s) (node_band_size bank b s 1) := by
  refine ⟨besselLe_someTerms hb 0 zero_le_one (by simp),
    besselLe_someTerms hb 0 zero_le_one (by simp [-range_subset_range, kept_subset]), ?_⟩
  --> ⊢ BesselLe (band b) (allTerms bank s - keptTerms bank s) (node_band_size bank b s 1)
  simp only [Pi.sub_def, allTerms, keptTerms, someTerms, ← sum_sub_distrib,
    ← sum_sdiff_eq_sub kept_subset]
  --> ⊢ BesselLe (band b) (fun i => ∑ x ∈ range node_most_degrees, ∑ n ∈ range (node_terms (node_list bank) (i / 2) s x) \ range (node_kept bank (i / 2) s x), bankCoeff bank (i / 2) s x n • basisTerm (node_first_panel (node_list bank) + 2 * s) (x, orderIndex bank i) n) (node_band_size bank b s 1)
  exact besselLe_someTerms hb 1 le_rfl (by grind)

theorem rss_keptModuli_le (hb : b < node_bank_bands bank) (s : ℕ) :
    rss (band b) (keptModuli bank s) ≤ node_band_size bank b s 2 := by
  simp only [node_band_size, hb, ite_true]
  --> ⊢ rss (band b) (keptModuli bank s) ≤ √(∑ x ∈ range (node_width b), ↑(min (node_order (node_list bank) (mode_cut b + x) + 1) 2) * (∑ x_1 ∈ range node_most_degrees, ∑ n ∈ range (node_kept bank (mode_cut b + x) s x_1), ∑ part ∈ range 2, |node_coeff (node_list bank) (mode_cut b + x) s x_1 n part|) ^ max 2 1)
  refine rss_band_le (bank := bank) (x := keptModuli bank s) (b := b)
    (fun i => (∑ l ∈ range node_most_degrees, ∑ n ∈ range (node_kept bank i s l), ∑ p ∈ range 2,
      |node_coeff (node_list bank) i s l n p|) ^ 2) fun i => ?_
  --> i : ℕ
  --> ⊢ ‖keptModuli bank s i‖ ^ 2 ≤ live (orderIndex bank i) ^ 2 * (∑ l ∈ range node_most_degrees, ∑ n ∈ range (node_kept bank (i / 2) s l), ∑ p ∈ range 2, |node_coeff (node_list bank) (i / 2) s l n p|) ^ 2
  simp only [keptModuli, ← mul_sum, Real.norm_eq_abs, sq_abs, mul_pow]
  --> ⊢ live (orderIndex bank i) ^ 2 * (∑ i_1 ∈ range node_most_degrees, ∑ i_2 ∈ range (node_kept bank (i / 2) s i_1), ‖bankCoeff bank (i / 2) s i_1 i_2‖) ^ 2 ≤ …
  gcongr _ * (∑ l ∈ _, ∑ n ∈ _, ?_) ^ 2
  --> l : ℕ;  a✝¹ : l ∈ range node_most_degrees;  n : ℕ;  a✝ : n ∈ range (node_kept bank (i / 2) s l)
  --> ⊢ ‖bankCoeff bank (i / 2) s l n‖ ≤ ∑ p ∈ range 2, |node_coeff (node_list bank) (i / 2) s l n p|
  exact (Complex.norm_le_abs_re_add_abs_im _).trans (by simp [sum_range_succ, bankCoeff])

/-! ### Gauss's rule -/

namespace IsBank

variable (B : IsBank bank) (H : CombChecks) (hs : s < node_panels)
include B

local notation "𝐜" => node_bank_rule bank * node_panels + s

theorem inner_amplitude (f : C(Dir, ℂ)) :
    ⟪onDirs (nodeAmplitude bank i node), onDirs f⟫ =
      ∑ l ∈ range (node_bank_degrees bank),
        conj (nodeWave bank (i / 2) node l) * partialWave (l, orderIndex bank i) f := by
  rw [sum_subset (range_mono B.degrees) fun l _ hl => by
    --> l : ℕ;  x✝ : l ∈ range node_most_degrees;  hl : l ∉ range (node_bank_degrees bank)
    --> ⊢ (starRingEnd ℂ) (nodeWave bank (i / 2) node l) * (partialWave (l, orderIndex bank i)) f = 0
    rw [nodeWave_eq_zero (.inr (by simpa using hl)), map_zero, zero_mul]]
  --> ⊢ … = ∑ x ∈ range node_most_degrees, (starRingEnd ℂ) (nodeWave bank (i / 2) node x) * (partialWave (x, orderIndex bank i)) f
  simp [nodeAmplitude, sum_inner, inner_smul_left, partialWave]

theorem partialWave_amplitude (alive : orderIndex bank i ≠ 1) :
    partialWave (l, orderIndex bank i) (nodeAmplitude bank i node) =
      nodeWave bank (i / 2) node l := by
  simp only [nodeAmplitude, map_sum, map_smul]
  --> ⊢ ∑ x ∈ range node_most_degrees, nodeWave bank (i / 2) node x • … (multipole (x, orderIndex bank i)) = nodeWave bank (i / 2) node l
  simp [partialWave, inner_multipole, ite_and]
  --> ⊢ (if l < node_most_degrees then if orderIndex bank i / 2 ≤ l then if orderIndex bank i = 1 then 0 else nodeWave bank (i / 2) node l else 0 else 0) = nodeWave bank (i / 2) node l
  grind [nodeWave_eq_zero, orderIndex, B.degrees]

include hs

theorem panel_eq : node_first_panel (node_list bank) + 2 * s = node_panel 𝐜 := by
  simp only [node_panel, box_eq hs, B.parity]

theorem nodeWave_eq (ht : t ∈ range (node_teeth 𝐜)) :
    nodeWave bank i (node_start shelfNodes 𝐜 + t) l =
      ∑ n ∈ range (node_kept bank i s l),
        node_profile (node_profile_row 𝐜 t l + n) • (I ^ l * bankCoeff bank i s l n) := by
  simp only [nodeWave, node_comb_eq (comb_lt B.rule hs) (mem_range.1 ht), box_eq hs,
    Nat.add_sub_cancel_left]

theorem nodeAmplitude_eq (ht : t ∈ range (node_teeth 𝐜)) :
    nodeAmplitude bank i (node_start shelfNodes 𝐜 + t) =
      ∑ x ∈ (range node_most_degrees).sigma fun l => range (node_kept bank (i / 2) s l),
        (node_profile (node_profile_row 𝐜 t x.1 + x.2) •
            (I ^ x.1 * bankCoeff bank (i / 2) s x.1 x.2)) •
          multipole (x.1, orderIndex bank i) := by
  ext
  --> a✝ : Dir  ⊢ (nodeAmplitude bank i …) a✝ = (∑ x ∈ …, …) a✝
  simp [nodeAmplitude, B.nodeWave_eq hs ht, sum_sigma, sum_mul]

include H

/-- Gauss's rule for the overlap of the kept terms on one panel. Each pair of terms has the error of
the comb. -/
theorem norm_kept_sub_le (B' : IsBank sender) (same : node_bank_rule sender = node_bank_rule bank)
    (low : bank < node_receivers) (high : node_receivers ≤ sender) (hg : ‖g 0‖ ≤ node_reach) :
    ‖⟪keptTerms bank s i, transport g (keptTerms sender s c)⟫ -
        ∑ t ∈ range (node_teeth 𝐜), ⟪onDirs (nodeAmplitude bank i (node_start shelfNodes 𝐜 + t)),
          onDirs (transportWaves
            (node_tooth 0 𝐜 t) g (nodeAmplitude sender c (node_start shelfNodes 𝐜 + t)))⟫‖ ≤
      keptModuli bank s i * node_comb_error 𝐜 * keptModuli sender s c := by
  have other := @B'.nodeAmplitude_eq (hs := hs)
  rw [same] at other
  simp +contextual only [B.nodeAmplitude_eq hs, other, keptModuli, keptTerms, someTerms,
    sum_sigma' (range node_most_degrees), B.panel_eq hs, B'.panel_eq hs, same]
  simp only [map_sum, inner_sum, mul_sum]
  rw [sum_comm, ← sum_sub_distrib]
  refine norm_sum_le_of_le _ fun ⟨l', k⟩ hk => ?_
  --> x✝ : (_ : ℕ) × ℕ;  l' k : ℕ
  --> hk : ⟨l', k⟩ ∈ (range node_most_degrees).sigma fun a => range (node_kept sender (c / 2) s a)
  --> ⊢ (long)
  simp only [sum_inner, sum_mul]
  rw [sum_comm, ← sum_sub_distrib]
  refine norm_sum_le_of_le _ fun ⟨l, n⟩ hn => ?_
  --> l n : ℕ;  hn : ⟨l, n⟩ ∈ (range node_most_degrees).sigma fun a => range (node_kept bank (i / 2) s a)
  --> ⊢ (long)
  rw [mem_sigma] at hn hk
  --> hk : ⟨l', k⟩.fst ∈ range node_most_degrees ∧ ⟨l', k⟩.snd ∈ range (node_kept sender (c / 2) s ⟨l', k⟩.fst)
  --> hn : ⟨l, n⟩.fst ∈ range node_most_degrees ∧ ⟨l, n⟩.snd ∈ range (node_kept bank (i / 2) s ⟨l, n⟩.fst)
  --> ⊢ (long)
  by_cases dead : orderIndex bank i = 1 ∨ orderIndex sender c = 1
  --> dead : orderIndex bank i = 1 ∨ orderIndex sender c = 1  ⊢ (long)
  · have zero (l) : multipole (l, 1) = 0 := by ext; /-> a✝ : Dir  ⊢ (multipole (l, 1)) a✝ = 0 a✝ -/ simp [multipole, tesseral, realY_zero_one]
    have zero' (c l n) : basisTerm c (l, 1) n = 0 := by simp [basisTerm, realBasis]
    rcases dead with e | e <;> simp [e, live, zero, zero']
  --> dead : ¬(orderIndex bank i = 1 ∨ orderIndex sender c = 1)  ⊢ (long)
  have each := H.norm_inner_sub_le (comb_lt B.rule hs) (a := (l, orderIndex bank i))
    (b := (l', orderIndex sender c)) (n := n) (k := k)
    (orderIndex_le (kept_subset hn.2)) (orderIndex_le (kept_subset hk.2)) hg
    (by simpa [low] using (mem_range.1 hn.2).trans_le kept_le_below)
    (by simpa [high.not_gt, same] using (mem_range.1 hk.2).trans_le kept_le_below)
  simp only [live, not_or.1 dead, ite_false, Nat.cast_one, one_mul]
  grw [← each, ← Complex.norm_conj (bankCoeff bank ..), ← norm_mul, ← norm_mul]
  simp only [mul_sub, sub_mul, mul_sum, sum_mul, map_smul, inner_smul_left, inner_smul_right]
  refine (congrArg _ (congrArg₂ _ (by ring) (sum_congr rfl fun t _ => ?_))).le
  --> t : ℕ;  x✝ : t ∈ range (node_teeth (node_bank_rule bank * node_panels + s))  ⊢ (long)
  simp [crosstalk_eq, partialWave]; ring

omit hs in
/-- **The overlaps of a band with a function** differ little from the sums over the nodes. -/
theorem le_gap {V W : ℕ → Orbital} (B' : IsBank sender)
    (same : node_bank_rule sender = node_bank_rule bank) (low : bank < node_receivers)
    (high : node_receivers ≤ sender) (hg : ‖g 0‖ ≤ node_reach) (hV : Lists bank V)
    (hW : Lists sender W) (hb : b < node_bank_bands bank) (hc : c < node_bank_bands sender)
    (hk : k ∈ band c) :
    rss (band b) (fun i => ⟪V i, transport g (W k)⟫ -
        ∑ j ∈ range (node_nodes (node_bank_rule bank)),
          letI node := node_first_node (node_bank_rule bank) + j
          ⟪onDirs (nodeAmplitude bank i node),
            onDirs (transportWaves (node_number node) g (nodeAmplitude sender k node))⟫) ≤
      node_gap bank b sender c := by
  let F (i node) := ⟪onDirs (nodeAmplitude bank i node),
    onDirs (transportWaves (node_number node) g (nodeAmplitude sender k node))⟫
  have add {x y : ℕ → ℂ} {s t} (hx : rss (band b) x ≤ s) (hy : rss (band b) y ≤ t) :=
    rss_le_add hx hy fun i _ => norm_add_le (x i) (y i)
  --> add : ∀ {x y : ℕ → ℂ} {s t : ℝ}, rss (band b) x ≤ s → rss (band b) y ≤ t → (rss (band b) fun i => x i + y i) ≤ s + t
  have mute := B'.mute.resolve_right high.not_gt
  --> mute : node_list sender % 9 / 2 ≠ 2
  have other : BesselLe _ _ _ := fun v => hW.near c hc v _ (by simp [heft, mute])
  --> other : BesselLe (band c) (fun x => W x - listTab (node_list sender) x) (node_list_error (node_list sender) c)
  have A := besselLe_terms hb
  --> A : ∀ (s : ℕ), BesselLe (band b) (allTerms bank s) (node_band_size bank b s 0) ∧ BesselLe (band b) (keptTerms bank s) (node_band_size bank b s 0) ∧ BesselLe (band b) (allTerms bank s - keptTerms bank s) (node_band_size bank b s 1)
  have A' := besselLe_terms hc
  -- An echo or a feed is a field, and so is its sender, which must then be a kick.
  --> A' : ∀ (s : ℕ), BesselLe (band c) (allTerms sender s) (node_band_size sender c s 0) ∧ BesselLe (band c) (keptTerms sender s) (node_band_size sender c s 0) ∧ BesselLe (band c) (allTerms sender s - keptTerms sender s) (node_band_size sender c s 1)
  have light : heft (node_list bank % 9) (transport g (W k)) ≤ ‖W k‖ + 1e-3 := by
    by_cases field : node_list bank % 9 / 2 = 2
    --> field : node_list bank % 9 / 2 = 2
    · have := B'.parity.symm.trans (same ▸ B.parity)
      --> this : node_first_panel (node_list sender) = node_first_panel (node_list bank)
      exact hW.inside _ _ (by unfold node_first_panel at this; omega) hg
    --> field : ¬node_list bank % 9 / 2 = 2
    · norm_num [heft, field, norm_transport]
  grw [norm_le_norm_sub_add (W k), other.norm_le hk, listTab_eq,
    norm_sum_le_of_le _ fun s _ => (A' s).1.norm_le hk] at light
  -- On each panel there are three more products with an error, and then the kept terms.
  --> light : … ≤ node_list_error (node_list sender) c + ∑ b ∈ range node_panels, node_band_size sender c b 0 + 1e-3
  simp only [node_gap, mul_add (node_band_size ..)]
  refine (add (hV.near b hb _ _ light) (rss_sum_le fun s hs =>
    add (add ((A s).2.2.overlaps (A' s).1 g hk)
        (add ((A s).1.overlaps other g hk) ((A s).2.1.overlaps (A' s).2.2 g hk)))
      (y := fun i =>
        letI comb := node_bank_rule bank * node_panels + s
        ⟪keptTerms bank s i, transport g (keptTerms sender s k)⟫ -
          ∑ t ∈ range (node_teeth comb), F i (node_start shelfNodes comb + t)) ?_)).trans_eq'
    (congrArg _ (funext fun i => ?_))
  --> s : ℕ;  hs : s ∈ range node_panels
  --> ⊢ (rss (band b) fun i => ⟪keptTerms bank s i, (transport g) (keptTerms sender s k)⟫ - ∑ t ∈ range (node_teeth (node_bank_rule bank * node_panels + s)), F i (node_start 0 (node_bank_rule bank * node_panels + s) + t)) ≤ node_band_size bank b s 2 * node_comb_error (node_bank_rule bank * node_panels + s) * node_band_size sender c s 2
  · have lt := comb_lt B.rule (mem_range.1 hs)
    --> lt : node_bank_rule bank * node_panels + s < node_items 0
    have pos : 0 ≤ node_comb_error (node_bank_rule bank * node_panels + s) := by
      have := sub_pos.2 (Real.exp_lt_one_iff.2 (neg_lt_zero.2 (H.eta_pos lt)))
      --> this : 0 < 1 - Real.exp (-node_eta (node_bank_rule bank * node_panels + s))
      simp only [node_comb_error, sea_rule_error]
      positivity
    have size := (norm_le_rss hk).trans (rss_keptModuli_le hc s)
    --> size : ‖keptModuli sender s k‖ ≤ node_band_size sender c s 2
    have := (norm_nonneg _).trans size
    --> this : 0 ≤ node_band_size sender c s 2
    grw [← rss_keptModuli_le hb, mul_rotate]
    --> ⊢ … ≤ … * node_band_size sender c s 2 * rss (band b) (keptModuli bank s)
    refine rss_le_mul (by positivity) fun i _ => ?_
    --> i : ℕ;  x✝ : i ∈ band b  ⊢ ‖…‖ ≤ … * ‖keptModuli bank s i‖
    grw [← size, Real.norm_of_nonneg keptModuli_nonneg, Real.norm_of_nonneg keptModuli_nonneg,
      ← mul_rotate, ← B.norm_kept_sub_le H (mem_range.1 hs) B' same low high hg]
    --> ⊢ … ≤ ‖⟪keptTerms bank s i, (transport g) (keptTerms sender s k)⟫ - ∑ t ∈ range (node_teeth …), ⟪onDirs (nodeAmplitude bank i (node_start 0 (node_bank_rule bank * node_panels + s) + t)), onDirs ((transportWaves (node_tooth 0 (node_bank_rule bank * node_panels + s) t) g) (nodeAmplitude sender k (node_start 0 (node_bank_rule bank * node_panels + s) + t)))⟫‖
    refine le_of_eq ?_
    congr! 3 with t ht
    --> t : ℕ;  ht : t ∈ range (node_teeth (node_bank_rule bank * node_panels + s))
    --> ⊢ F i (node_start 0 (node_bank_rule bank * node_panels + s) + t) = ⟪onDirs (nodeAmplitude bank i (node_start 0 (node_bank_rule bank * node_panels + s) + t)), onDirs ((transportWaves (node_tooth 0 (node_bank_rule bank * node_panels + s) t) g) (nodeAmplitude sender k (node_start 0 (node_bank_rule bank * node_panels + s) + t)))⟫
    simp only [F, node_number, node_comb_eq lt (mem_range.1 ht), Nat.add_sub_cancel_left]
  -- Different panels don't overlap, so that these errors are all.
  --> i : ℕ  ⊢ (long)
  have panels : ⟪listTab (node_list bank) i, transport g (listTab (node_list sender) k)⟫ =
      ∑ s ∈ range node_panels, ⟪allTerms bank s i, transport g (allTerms sender s k)⟫ := by
    rw [listTab_eq, listTab_eq, map_sum, sum_inner]
    --> ⊢ ∑ i_1 ∈ range node_panels, ⟪allTerms bank i_1 i, ∑ x ∈ range node_panels, (transport g) (allTerms sender x k)⟫ = …
    refine sum_congr rfl fun s hs =>
      (inner_sum ..).trans (sum_eq_single_of_mem s hs fun s' _ ne => ?_)
    --> s : ℕ;  hs : s ∈ range node_panels;  s' : ℕ;  x✝ : s' ∈ range node_panels;  ne : s' ≠ s
    --> ⊢ ⟪allTerms bank s i, (transport g) (allTerms sender s' k)⟫ = 0
    simp only [allTerms, someTerms, map_sum, sum_inner, inner_sum, map_smul, inner_smul_left,
      inner_smul_right, ← B.parity, ← B'.parity, same, mul_sum]
    refine sum_eq_zero fun _ _ =>
      sum_eq_zero fun _ hk => sum_eq_zero fun _ _ => sum_eq_zero fun _ hn => ?_
    --> x✝⁴ : x✝⁵ ∈ range node_most_degrees;  hk : x✝³ ∈ range (node_terms (node_list sender) (k / 2) s' x✝⁵)
    --> x✝¹ : x✝² ∈ range node_most_degrees;  hn : x✝ ∈ range (node_terms (node_list bank) (i / 2) s x✝²)
    --> ⊢ bankCoeff sender (k / 2) s' x✝⁵ x✝³ * ((starRingEnd ℂ) (bankCoeff bank (i / 2) s x✝² x✝) * ⟪basisTerm (node_parity (node_bank_rule bank) + 2 * s) (x✝², orderIndex bank i) x✝, (transport g) (basisTerm (node_parity (node_bank_rule bank) + 2 * s') (x✝⁵, orderIndex sender k) x✝³)⟫) = 0
    rw [inner_transport_basisTerm (orderIndex_le hn) (orderIndex_le hk) (by omega),
      ite_eq_right (by omega)]
    --> ⊢ bankCoeff sender (k / 2) s' x✝⁵ x✝³ * ((starRingEnd ℂ) (bankCoeff bank (i / 2) s x✝² x✝) * 0) = 0
    simp
  rw [sum_teeth B.rule (F i)]
  simp only [Pi.sub_apply, map_sub, inner_sub_left, inner_sub_right, sum_add_distrib,
    sum_sub_distrib, ← panels, ← sum_inner, ← listTab_eq]
  ring

end IsBank

end Jellium.Sharp.HigherOrder

end

end Jellium.Upper.Sharp.HigherOrder.Bank

section Jellium.Upper.Sharp.HigherOrder.Frame

/-!
# How much a band can receive at one wave number

Receivers of different orders listen to different partial waves. So the norm of their matrix is the
largest norm of a block, however many orders there are.

We call a bound on that norm a *frame*. It turns an error in the partial waves of a source into an
error of the band's overlaps. A *view* is a bank together with an angular mesh. The main statements
are `IsBank.isFrame` and `IsFrame.factored_le`.
-/

open Finset Numerics Jellium.Math Jellium.Sharp.LeadingOrder
open scoped ComplexConjugate

noncomputable section

namespace Jellium.Sharp.HigherOrder

/-- The error that a view makes in the harmonics of degree `l`. -/
def viewError (view l : ℕ) : ℝ :=
  (if l < 2 * node_view_pairs view then node_haze (node_view_mesh view) l else 0x100000000 : ℕ) /
    2 ^ 32

/-- Partial waves with a radial, a polar and an azimuthal factor. -/
def factored (R : ℕ → ℝ) (Θ Φ : ℕ → ℕ → ℝ) (n : ℕ × ℕ) : ℂ :=
  (R n.1 * Θ n.1 (n.2 / 2) * Φ (n.2 / 2) (n.2 % 2) : ℝ)

/-- The matrix of band `b` at node `j`, with a weight `w` for each degree, has at most the norm
`F`. -/
def IsFrame (bank b j : ℕ) (w : ℕ → ℝ) (F : ℝ) : Prop :=
  letI box := range (node_bank_degrees bank) ×ˢ range (2 * (node_top_order bank b + 1))
  ∀ (a a' : ℕ × ℕ → ℂ) (A : ℝ),
    (∀ n ∈ box, ‖a n‖ ≤ w n.1 * ‖a' n‖) → rss box a' ≤ A → rss (band b) (receive bank j a) ≤ F * A

variable {view bank b i j m n : ℕ} {R w : ℕ → ℝ} {Θ Φ : ℕ → ℕ → ℝ} {A C F : ℝ}

theorem block_le_largest (h : m ≤ n) : node_block view b j m ≤ node_largest n view b j := by
  fun_induction node_largest n view b j
  --> ih1✝ : ¬x✝ = 0 → m ≤ x✝ - 1 → node_block view b j m ≤ node_largest (x✝ - 1) view b j;  h : m ≤ x✝
  --> ⊢ node_block view b j m ≤ max (node_block view b j x✝) (if x✝ = 0 then 0 else node_largest (x✝ - 1) view b j)
  grind

/-- **The checker's frames.** -/
theorem IsBank.isFrame (h : IsBank bank) (hv : node_view_bank view = bank)
    (hb : b < node_bank_bands bank) (hj : j < node_nodes (node_bank_rule bank)) :
    IsFrame bank b j (viewError view) (node_frame view b j / 2 ^ 29) := fun a a' A le size => by
  --> ⊢ rss (band b) (receive bank j a) ≤ ↑(node_frame view b j) / 2 ^ 29 * A
  let order n := node_order (node_list bank) (mode_cut b + n)
  let row n := rss (range (node_bank_degrees bank)) fun l =>
    ‖storedWave bank (mode_cut b + n) l j‖ * viewError view l
  let column p := rss (range (node_bank_degrees bank)) fun l => a' (l, p)
  have top (n) (hn : n ∈ range (node_width b)) : order n ∈ range (node_top_order bank b + 1) :=
    mem_range_succ_iff.2 ((h.orders b hb).2 n (mem_range.1 hn))
  -- The frame bounds the sum of the squares in each block.
  have block (m) (hm : m ∈ range (node_top_order bank b + 1)) :
      ∑ n ∈ range (node_width b) with order n = m, row n ^ 2 ≤
        (node_frame view b j / 2 ^ 29) ^ 2 := by
    simp only [node_frame, hv, hb, hj, and_self, ite_true]
    --> ⊢ … ≤ (↑(node_root (node_largest (node_top_order bank b) view b j)) / 2 ^ 29) ^ 2
    grw [div_pow, ← Nat.cast_pow, ← le_root_sq, ← block_le_largest (mem_range_succ_iff.1 hm)]
    --> ⊢ ∑ n ∈ range (node_width b) with order n = m, row n ^ 2 ≤ ↑(node_block view b j m) / (2 ^ 29) ^ 2
    simp only [node_block, hv, ← sum_filter, Nat.cast_sum, sum_div, cast_node_sq, ← div_pow, row,
      rss_sq, order]
    gcongr with n _ l
    --> n : ℕ;  a✝¹ : n ∈ {x ∈ range (node_width b) | node_order (node_list bank) (mode_cut b + x) = m}
    --> l : ℕ;  a✝ : l ∈ range (node_bank_degrees bank)
    --> ⊢ ‖‖storedWave bank (mode_cut b + n) l j‖ * viewError view l‖ ≤ ↑((light_size (node_spectrum (node_spectrum_row bank (mode_cut b + n) 0 + j + l * node_nodes (node_bank_rule bank))) * if l < 2 * node_view_pairs view then node_haze (node_view_mesh view) l else 4294967296) / 4294967296 + 1) / 2 ^ 29
    rw [show node_spectrum_row bank _ 0 + j + l * _ =
          node_spectrum_row bank (mode_cut b + n) l + j by
        simp only [node_spectrum_row]; /-> ⊢ node_start 2 bank + ((mode_cut b + n) * node_bank_degrees bank + 0) * node_nodes (node_bank_rule bank) + j + … = node_start 2 bank + ((mode_cut b + n) * node_bank_degrees bank + l) * node_nodes (node_bank_rule bank) + j -/ ring,
      viewError, Real.norm_of_nonneg (by positivity)]
    --> ⊢ … * (↑(if l < 2 * node_view_pairs view then node_haze (node_view_mesh view) l else 4294967296) / 2 ^ 32) ≤ ↑((light_size (node_spectrum (node_spectrum_row bank (mode_cut b + n) l + j)) * …) / 4294967296 + 1) / 2 ^ 29
    grw [storedWave, norm_centre_le_size, div_mul_div_comm, ← Nat.cast_mul,
      le_div_add_one (_ * _) 0x100000000]
    --> ⊢ ↑4294967296 * (↑(… / 4294967296) + 1) / (2 ^ 29 * 2 ^ 32) ≤ ↑((light_size (node_spectrum (node_spectrum_row bank (mode_cut b + n) l + j)) * if l < 2 * node_view_pairs view then node_haze (node_view_mesh view) l else 4294967296) / 4294967296 + 1) / 2 ^ 29
    push_cast
    --> ⊢ 4294967296 * … / (2 ^ 29 * 2 ^ 32) ≤ (↑(… / 4294967296) + 1) / 2 ^ 29
    linarith
  -- Each receiver sees one column of the partial waves.
  have each (n) (hn : n ∈ range (node_width b)) (e) (he : e ∈ range 2) :
      ‖receive bank j a (2 * mode_cut b + (2 * n + e))‖ ≤ row n * column (2 * order n + e) := by
    simp only [receive, orderIndex, ← add_assoc, ← mul_add, twin_eq he]
    --> ⊢ ‖∑ x ∈ range (node_bank_degrees bank), (starRingEnd ℂ) (storedWave bank (mode_cut b + n) x j) * a (x, 2 * node_order (node_list bank) (mode_cut b + n) + e)‖ ≤ row n * column (2 * order n + e)
    refine norm_sum_le_rss le_rfl le_rfl fun l hl => ?_
    --> l : ℕ;  hl : l ∈ range (node_bank_degrees bank)
    --> ⊢ ‖(starRingEnd ℂ) (storedWave bank (mode_cut b + n) l j) * a (l, …)‖ ≤ ‖‖storedWave bank (mode_cut b + n) l j‖ * viewError view l‖ * ‖a' (l, 2 * order n + e)‖
    grw [norm_mul, le _ (mk_mem_product hl (by have := top n hn; clear * - this he; /-> this : order n ∈ range (node_top_order bank b + 1)  ⊢ 2 * node_order (node_list bank) (mode_cut b + n) + e ∈ range (2 * (node_top_order bank b + 1)) -/ grind)),
      RCLike.norm_conj, ← Real.le_norm_self, mul_assoc]
  grw [← size]
  --> ⊢ rss (band b) (receive bank j a) ≤ ↑(node_frame view b j) / 2 ^ 29 * rss (range (node_bank_degrees bank) ×ˢ range (2 * (node_top_order bank b + 1))) a'
  refine rss_le (mul_nonneg (by positivity) rss_nonneg) ?_
  --> ⊢ ∑ i ∈ band b, ‖receive bank j a i‖ ^ 2 ≤ (↑(node_frame view b j) / 2 ^ 29 * …) ^ 2
  rw [sum_band, sum_twins, mul_pow, rss_sq, sum_product_right, sum_twins, mul_sum,
    ← sum_fiberwise_of_maps_to top]
  --> ⊢ ∑ j_1 ∈ range (node_top_order bank b + 1), ∑ i ∈ range (node_width b) with order i = j_1, ∑ e ∈ range 2, ‖receive bank j a (2 * mode_cut b + (2 * i + e))‖ ^ 2 ≤ ∑ i ∈ range (node_top_order bank b + 1), (↑(node_frame view b j) / 2 ^ 29) ^ 2 * ∑ e ∈ range 2, ∑ x ∈ range (node_bank_degrees bank), ‖a' (x, 2 * i + e)‖ ^ 2
  refine sum_le_sum fun m hm => ?_
  --> m : ℕ;  hm : m ∈ range (node_top_order bank b + 1)
  --> ⊢ ∑ i ∈ range (node_width b) with order i = m, … ≤ … * ∑ e ∈ range 2, ∑ x ∈ range (node_bank_degrees bank), ‖a' (x, 2 * m + e)‖ ^ 2
  grw [← block m hm, sum_mul_sum]
  --> ⊢ … ≤ ∑ i ∈ range (node_width b) with order i = m, ∑ j ∈ range 2, row i ^ 2 * ∑ x ∈ range (node_bank_degrees bank), ‖a' (x, 2 * m + j)‖ ^ 2
  gcongr with n hn e he
  --> n : ℕ;  hn : n ∈ {i ∈ range (node_width b) | order i = m};  e : ℕ;  he : e ∈ range 2
  --> ⊢ ‖receive bank j a (2 * mode_cut b + (2 * n + e))‖ ^ 2 ≤ row n ^ 2 * ∑ x ∈ range (node_bank_degrees bank), ‖a' (x, 2 * m + e)‖ ^ 2
  grw [each n (mem_filter.1 hn).1 e he, (mem_filter.1 hn).2, mul_pow, ← rss_sq]

theorem receive_factored :
    receive bank j (factored R Θ Φ) i =
      letI m := node_order (node_list bank) (i / 2)
      ∑ l ∈ range (node_bank_degrees bank),
        (R l * Θ l m * Φ m (i % 2)) • conj (storedWave bank (i / 2) l j) := by
  simp only [receive, factored, orderIndex_eq, Complex.real_smul, mul_comm (conj _)]

namespace IsFrame

theorem rss_le (h : IsFrame bank b j 1 F) {a : ℕ × ℕ → ℂ} (ha : ∀ s, rss s a ≤ A) :
    rss (band b) (receive bank j a) ≤ F * A := h a a A (by simp) (ha _)

/-- The norms of the three factors multiply. -/
theorem factored_le (h : IsFrame bank b j w F) (hR : rss (range (node_bank_degrees bank)) R ≤ A)
    (hΘ : ∀ l, rss (range (node_top_order bank b + 1)) (Θ l) ≤ w l)
    (hΦ : ∀ m ≤ node_top_order bank b, rss (range 2) (Φ m) ≤ C) :
    rss (band b) (receive bank j (factored R Θ Φ)) ≤ F * (A * C) := by
  have hC := rss_nonneg.trans (hΦ _ le_rfl)
  --> hC : 0 ≤ C
  have hw (l) := rss_nonneg.trans (hΘ l)
  --> hw : ∀ (l : ℕ), 0 ≤ w l
  refine h _ (factored R (fun l m => Θ l m / w l) Φ) _ (fun n hn => ?_) <|
    Math.rss_le (mul_nonneg (rss_nonneg.trans hR) hC) ?_
  --> n : ℕ × ℕ;  hn : n ∈ range (node_bank_degrees bank) ×ˢ range (2 * (node_top_order bank b + 1))
  --> ⊢ ‖factored R Θ Φ n‖ ≤ w n.1 * ‖factored R (fun l m => Θ l m / w l) Φ n‖
  · have le := (norm_le_rss (i := n.2 / 2) (by clear * - hn; grind)).trans (hΘ n.1)
    --> le : ‖Θ n.1 (n.2 / 2)‖ ≤ w n.1
    simp only [factored, Complex.norm_real, norm_mul, norm_div, Real.norm_of_nonneg (hw _)]
    --> ⊢ ‖R n.1‖ * ‖Θ n.1 (n.2 / 2)‖ * ‖Φ (n.2 / 2) (n.2 % 2)‖ ≤ w n.1 * (‖R n.1‖ * (‖Θ n.1 (n.2 / 2)‖ / w n.1) * ‖Φ (n.2 / 2) (n.2 % 2)‖)
    conv_lhs => rw [← div_mul_cancel_of_imp fun e => (le.trans_eq e).antisymm (norm_nonneg _)]
    --> ⊢ ‖R n.1‖ * (‖Θ n.1 (n.2 / 2)‖ / w n.1 * w n.1) * ‖Φ (n.2 / 2) (n.2 % 2)‖ ≤ …
    exact le_of_eq (by ring)
  --> ⊢ ∑ i ∈ range (node_bank_degrees bank) ×ˢ range (2 * (node_top_order bank b + 1)), ‖factored R (fun l m => Θ l m / w l) Φ i‖ ^ 2 ≤ (A * C) ^ 2
  have square {s : Finset ℕ} {x : ℕ → ℝ} {a} (h : rss s x ≤ a) := (Real.sqrt_le_iff.1 h).2
  --> square : ∀ {s : Finset ℕ} {x : ℕ → ℝ} {a : ℝ}, rss s x ≤ a → ∑ i ∈ s, ‖x i‖ ^ 2 ≤ a ^ 2
  grw [mul_pow, ← square hR, sum_product, sum_mul]
  --> ⊢ ∑ x ∈ range (node_bank_degrees bank), ∑ y ∈ …, ‖factored R (fun l m => Θ l m / w l) Φ (x, y)‖ ^ 2 ≤ ∑ i ∈ range (node_bank_degrees bank), ‖R i‖ ^ 2 * C ^ 2
  refine sum_le_sum fun l _ => ?_
  --> l : ℕ;  x✝ : l ∈ range (node_bank_degrees bank)
  --> ⊢ ∑ y ∈ …, ‖factored R (fun l m => Θ l m / w l) Φ (l, y)‖ ^ 2 ≤ ‖R l‖ ^ 2 * C ^ 2
  grw [← mul_one (‖R l‖ ^ 2), ← div_le_one_of_le₀ (square (hΘ l)) (sq_nonneg _), sum_div, mul_sum,
    sum_mul, sum_twins]
  --> ⊢ ∑ j ∈ range (node_top_order bank b + 1), ∑ e ∈ range 2, ‖factored R (fun l m => Θ l m / w l) Φ (l, 2 * j + e)‖ ^ 2 ≤ ∑ i ∈ range (node_top_order bank b + 1), ‖R l‖ ^ 2 * (‖Θ l i‖ ^ 2 / w l ^ 2) * C ^ 2
  refine sum_le_sum fun m hm => ?_
  --> m : ℕ;  hm : m ∈ range (node_top_order bank b + 1)
  --> ⊢ ∑ e ∈ range 2, ‖factored R (fun l m => Θ l m / w l) Φ (l, 2 * m + e)‖ ^ 2 ≤ ‖R l‖ ^ 2 * (‖Θ l m‖ ^ 2 / w l ^ 2) * C ^ 2
  grw [← square (hΦ m (mem_range_succ_iff.1 hm)), mul_sum]
  --> ⊢ … ≤ ∑ i ∈ range 2, ‖R l‖ ^ 2 * (‖Θ l m‖ ^ 2 / w l ^ 2) * ‖Φ m i‖ ^ 2
  exact sum_le_sum fun e he => by simp only [factored, twin_eq he]; /-> e : ℕ;  he : e ∈ range 2  ⊢ ‖↑(R l * (Θ l m / w l) * Φ m e)‖ ^ 2 ≤ ‖R l‖ ^ 2 * (‖Θ l m‖ ^ 2 / w l ^ 2) * ‖Φ m e‖ ^ 2 -/ simp [mul_pow, div_pow]

/-- What a single receiver makes of some degrees. -/
theorem norm_sum_le (h : IsFrame bank b j 1 F) (hi : 2 * i ∈ band b) {s : Finset ℕ}
    (hs : s ⊆ range (node_bank_degrees bank)) (hR : rss s R ≤ A) :
    ‖∑ l ∈ s, R l • conj (storedWave bank i l j)‖ ≤ F * A := by
  have unit (s) (m : ℕ) : rss s (fun k => if k = m then (1 : ℝ) else 0) ≤ 1 :=
    (rss_ite_le (t := {m}) (by simp)).trans (by simp [rss])
  simpa [receive_factored, -Complex.real_smul, inter_eq_right.2 hs] using
    (norm_le_rss hi).trans <| h.factored_le ((rss_ite_le (P := (· ∈ s)) fun _ h => h).trans hR)
      (fun _ => unit _ (node_order (node_list bank) i)) fun _ _ => unit _ 0

end IsFrame

/-- What the checker confirms about the stored spectra. -/
structure FrameChecks : Prop extends BankChecks where
  views : ∀ bank < node_receivers, node_view_bank bank = bank ∧ node_view_pairs bank = 0 ∧
    ∀ b < node_bank_bands bank, ∀ j < node_nodes (node_bank_rule bank),
      node_frame bank b j ≤ 2000000000
  real : ∀ bank < node_receivers, 2 ≤ node_list bank % 9 ∨
    ∀ i < mode_cut (node_bank_bands bank),
      ∀ l < node_bank_degrees bank, ∀ j < node_nodes (node_bank_rule bank),
      sea_half (node_spectrum (node_spectrum_row bank i l + j)) (l + 1) = 0x80000000

namespace FrameChecks

variable {l : ℕ} (H : FrameChecks) (h : bank < node_receivers) (hb : b < node_bank_bands bank)
  (hj : j < node_nodes (node_bank_rule bank))
include H h hb hj

/-- The first views give the frames of the receivers themselves. -/
theorem frame : IsFrame bank b j 1 (node_frame bank b j / 2 ^ 29) := by
  obtain ⟨own, blind, -⟩ := H.views bank h
  --> own : node_view_bank bank = bank;  blind : node_view_pairs bank = 0
  have one : viewError bank = 1 := funext fun l => by norm_num [viewError, blind]
  exact one ▸ (H.isReceiver h).isFrame own hb hj

variable (hi : i ∈ band b) (hl : l < node_bank_degrees bank)
include hi hl

/-- The frame of a band also bounds each of its stored partial waves. -/
theorem norm_storedWave_le : ‖storedWave bank (i / 2) l j‖ ≤ node_frame bank b j / 2 ^ 29 := by
  simpa using (H.frame h hb hj).norm_sum_le (i := i / 2) (s := {l}) (R := 1) (A := 1)
    (by grind [band]) (by simpa) (by simp [rss])

/-- The spectra of the first two roles are real or imaginary in turn. -/
theorem conj_storedWave (role : node_list bank % 9 < 2) :
    conj (storedWave bank (i / 2) l j) = (-1) ^ l * storedWave bank (i / 2) l j := by
  have := (H.real _ h).resolve_left role.not_ge _
    (Nat.div_lt_of_lt_mul (H.cuts.lt_of_mem (H.isReceiver h).bands hb hi)) l hl j hj
  --> this : sea_half (node_spectrum (node_spectrum_row bank (i / 2) l + j)) (l + 1) = 2147483648
  rw [storedWave, neg_one_pow_eq_pow_mod_two]
  --> ⊢ (starRingEnd ℂ) (centre (node_spectrum (node_spectrum_row bank (i / 2) l + j))) = (-1) ^ (l % 2) * centre (node_spectrum (node_spectrum_row bank (i / 2) l + j))
  generalize node_spectrum _ = x at this
  --> x : ℕ;  this : sea_half x (l + 1) = 2147483648
  --> ⊢ (starRingEnd ℂ) (centre x) = (-1) ^ (l % 2) * centre x
  rcases l.mod_two_eq_zero_or_one with e | e <;> simp [sea_half, Nat.add_mod, e] at this <;>
    norm_num [e, this, Complex.ext_iff, centre, light_re, light_im]

end FrameChecks

end Jellium.Sharp.HigherOrder

end

end Jellium.Upper.Sharp.HigherOrder.Frame

section Jellium.Upper.Sharp.HigherOrder.Receiver

/-!
# The stored spectra of the receivers

We round the profiles to words, and then their sums. The stored receivers are nearly orthogonal, so
a whole group of bands receives hardly more of a misfit than its largest function could.

The first part justifies `node_rounding` of `Banks.py` (`IsBank.le_rounding`). The second applies
Schur's test to the receivers' Gram matrix, with a weight for each, its `presence`
(`IsBank.isFaint`).
-/

open Finset Numerics Jellium.Math Jellium.Kick Jellium.Dipoles Jellium.Sharp.Sea
  Jellium.Sharp.LeadingOrder
open Jellium.Math (Dir)
open Complex (I)
open scoped ComplexConjugate ComplexInnerProductSpace

noncomputable section

namespace Jellium.Sharp.HigherOrder

variable {bank b i j l n s t x : ℕ}

/-! ### Rounding -/

theorem Total.neg {t : ℝ} (h : Total n x t) (le : t ≤ 32 * n) :
    Total n (0x20000000000000 * n - x) (-t) := by
  rw [Total, Sea.cast_tsub] at *
  --> h : |↑x - 2 ^ 52 * ↑n - 2 ^ 47 * t| ≤ 2 * ↑n
  --> ⊢ |max (↑(9007199254740992 * n) - ↑x) 0 - 2 ^ 52 * ↑n - 2 ^ 47 * -t| ≤ 2 * ↑n
  push_cast; /-> ⊢ |max (9007199254740992 * ↑n - ↑x) 0 - 2 ^ 52 * ↑n - 2 ^ 47 * -t| ≤ 2 * ↑n -/ grind

theorem centre_profile_word (p : ℕ) :
    centre (node_profile_word p) = (4 * word (synth_word (node_profile p)) : ℝ) := by
  simp only [centre, node_profile_word, light_re, light_im,
    Synth.twin_halves (Synth.synth_word_spec _).1, word]
  --> ⊢ { re := ↑(synth_word (node_profile p)) / 2 ^ 29 - 4, im := ↑(2147483648 % 4294967296) / 2 ^ 29 - 4 } = ↑(4 * (↑(synth_word (node_profile p)) / 2 ^ 31 - 1))
  exact congrArg₂ Complex.mk (by ring) (by norm_num)

namespace IsBank

variable (B : IsBank bank) (low : bank < node_receivers)
include B low

local notation "𝐜" => node_bank_rule bank * node_panels + s

/-- The error of one stored word. -/
theorem norm_nodeWave_sub_le (H : CombChecks) (hs : s < node_panels) (ht : t < node_teeth 𝐜)
    (pos : 0 < node_unit (node_list bank) i)
    (h : Sound (node_sampled bank i l (node_start shelfNodes 𝐜 + t))) :
    ‖nodeWave bank i (node_start shelfNodes 𝐜 + t) l -
        centre (node_sampled bank i l (node_start shelfNodes 𝐜 + t))‖ ≤
      ∑ n ∈ range (node_kept bank i s l), 4.7e-10 * ‖bankCoeff bank i s l n‖ +
        1.33e-9 * (1 + 2048 / node_unit (node_list bank) i) := by
  have hc := comb_lt B.rule hs
  --> hc : node_bank_rule bank * node_panels + s < node_items 0
  have few : node_kept bank i s l ≤ 512 :=
    kept_le_terms.trans (le_trans (by grind [node_below]) (H.terms_le hc))
  revert h
  --> ⊢ Sound … → ‖nodeWave bank i (node_start 0 (node_bank_rule bank * node_panels + s) + t) l - centre (node_sampled bank i l (node_start 0 (node_bank_rule bank * node_panels + s) + t))‖ ≤ …
  unfold node_sampled
  extract_lets k comb count row profiles total
  --> k comb count row profiles : ℕ;  total : ℕ → ℕ
  --> ⊢ Sound (node_narrow (node_unit k i) count (total (3 * l)) (total (3 * l + 1))) → ‖… - centre (node_narrow (node_unit k i) count (total (3 * l)) (total (3 * l + 1)))‖ ≤ …
  have ec : comb = 𝐜 := node_comb_eq hc ht
  have en : count = node_kept bank i s l := by simp only [count, ec, box_eq hs]
  -- First we round the profiles to `w`, and then their sum `z`.
  let w (n) := word (synth_word (node_profile (profiles + n)))
  let z := ∑ n ∈ range count, (4 * w n : ℝ) * centre (mode_word (row + n))
  -- A quarter turn exchanges the two totals, and changes one sign.
  have totals (m) : Total count (total m) ((-I) ^ m * z).re := by
    have plain := total_dot (m % 2) count (node_profile_word <| profiles + ·) (mode_word <| row + ·)
    --> plain : Total count (∑ j ∈ range count, node_cross (m % 2) (node_profile_word (profiles + j)) (mode_word (row + j))) ((reIm (m % 2)) (∑ j ∈ range count, (starRingEnd ℂ) (centre (node_profile_word (profiles + j))) * centre (mode_word (row + j))))
    simp only [centre_profile_word, Complex.conj_ofReal] at plain
    --> plain : Total count … ((reIm (m % 2)) (∑ x ∈ range count, ↑(4 * word (synth_word (node_profile (profiles + x)))) * centre (mode_word (row + x))))
    change Total _ _ (reIm _ z) at plain
    --> plain : Total count … ((reIm (m % 2)) z)
    have minus := plain.neg <| le_of_abs_le <| (abs_part_le ..).trans <|
      (norm_sum_le_of_le _ fun n _ => norm_mul_le_of_le
        ((Complex.norm_real _).trans_le
          (abs_mul_le le_rfl (Synth.abs_word_le (Synth.synth_word_spec _).1)))
        (norm_centre_le _)).trans
        (by simp; /-> ⊢ ↑count * (4 * 6) ≤ 32 * ↑count -/ linarith [count.cast_nonneg (α := ℝ)])
    --> minus : Total count (9007199254740992 * count - ∑ j ∈ range count, node_cross (m % 2) (node_profile_word (profiles + j)) (mode_word (row + j))) (-(reIm (m % 2)) z)
    have := m.mod_lt four_pos
    --> this : m % 4 < 4
    rw [pow_eq_pow_mod m (n := 4) (by simp [pow_succ])]
    --> ⊢ Total count (total m) ((-I) ^ (m % 4) * z).re
    simp only [total, show m % 2 = m % 4 % 2 by omega] at plain minus ⊢
    --> plain : Total count (∑ x ∈ range count, node_cross (m % 4 % 2) (node_profile_word (profiles + x)) (mode_word (row + x))) ((reIm (m % 4 % 2)) z)
    --> minus : Total count (9007199254740992 * count - ∑ x ∈ range count, node_cross (m % 4 % 2) (node_profile_word (profiles + x)) (mode_word (row + x))) (-(reIm (m % 4 % 2)) z)
    --> ⊢ Total count (if m % 4 < 2 then ∑ x ∈ range count, node_cross (m % 4 % 2) (node_profile_word (profiles + x)) (mode_word (row + x)) else 9007199254740992 * count - ∑ x ∈ range count, node_cross (m % 4 % 2) (node_profile_word (profiles + x)) (mode_word (row + x))) ((-I) ^ (m % 4) * z).re
    interval_cases m % 4 <;> simpa [pow_succ]
  have cube : (-I) ^ (3 * l) = I ^ l := by simp [pow_mul, pow_succ]
  refine fun h => (Total.narrow (z := I ^ l * z) (cube ▸ totals (3 * l))
    (by simpa [pow_succ', cube, mul_assoc] using totals (3 * l + 1)) pos (.inl h)).trans
    (add_le_add ?_ (by grw [en, few, ← sub_nonneg]; ring_nf; /-> h : Sound (node_narrow (node_unit k i) count (total (3 * l)) (total (3 * l + 1)))  ⊢ 0 ≤ 788733 / 104857600000000000 + (↑(node_unit (node_list bank) i))⁻¹ * (788733 / 51200000000000) -/ positivity))
  -- Each coefficient meets the rounding error of its profile.
  --> h : Sound (node_narrow (node_unit k i) count (total (3 * l)) (total (3 * l + 1)))
  --> ⊢ ‖… - (2 ^ 18 / ↑(node_unit (node_list bank) i)) • (I ^ l * z)‖ ≤ …
  rw [B.nodeWave_eq hs (mem_range.2 ht), mul_sum, smul_sum, en, ← sum_sub_distrib]
  --> ⊢ ‖∑ x ∈ range (node_kept bank i s l), (node_profile (node_profile_row … t l + x) • (I ^ l * bankCoeff bank i s l x) - … • (I ^ l * (↑(4 * w x) * centre (mode_word (row + x)))))‖ ≤ …
  refine norm_sum_le_of_le _ fun n hn => ?_
  --> n : ℕ;  hn : n ∈ range (node_kept bank i s l)
  --> ⊢ ‖node_profile (… + n) • (I ^ l * bankCoeff bank i s l n) - … • (I ^ l * (↑(4 * w n) * centre (mode_word (row + n))))‖ ≤ 47e-11 * ‖bankCoeff bank i s l n‖
  have near := (Synth.isWord_word
    (H.combs.1 _ (node_profile_eq hc ht ((mem_range.1 hn).trans_le kept_le_terms)).1)).near
  --> near : |Synth.bits (synth_word (node_profile (node_profile_row (node_bank_rule bank * node_panels + s) t l + n))) - 2 ^ 31 * node_profile (node_profile_row (node_bank_rule bank * node_panels + s) t l + n)| ≤ 1
  have coeff : bankCoeff bank i s l n =
      (0x100000 / node_unit k i : ℝ) • centre (mode_word (row + n)) := by
    simp only [row, show count ≠ 0 by grind, ec, box_eq hs, bankCoeff, node_coeff, B.role_lt low]
    simp [node_value_eq, Complex.ext_iff, k]
  rw [Synth.bits_eq] at near
  --> near : |2 ^ 31 * word … - …| ≤ 1
  rw [show _ • (I ^ l * (_ * centre _)) = w n • (I ^ l * bankCoeff bank i s l n) by
      simp [coeff, k]; /-> ⊢ 2 ^ 18 / ↑(node_unit (node_list bank) i) * (I ^ l * (4 * ↑(w n) * centre (mode_word (row + n)))) = ↑(w n) * (I ^ l * (1048576 / ↑(node_unit (node_list bank) i) * centre (mode_word (row + n)))) -/ ring,
    ← sub_smul, norm_smul, Real.norm_eq_abs]
  --> ⊢ |… - w n| * ‖I ^ l * bankCoeff bank i s l n‖ ≤ 47e-11 * ‖bankCoeff bank i s l n‖
  simp only [w, profiles, ec, Nat.add_sub_cancel_left]
  --> ⊢ |… - word (synth_word (node_profile (node_profile_row (node_bank_rule bank * node_panels + s) t l + n)))| * ‖I ^ l * bankCoeff bank i s l n‖ ≤ 47e-11 * ‖bankCoeff bank i s l n‖
  gcongr
  --> ⊢ … ≤ 47e-11
  exacts [by clear * - near; grind, by simp]

variable (hb : b < node_bank_bands bank) (hj : j < node_nodes (node_bank_rule bank))
  (hi : i ∈ band b) (hl : l < node_bank_degrees bank)
include hb hj hi hl

theorem storedWave_eq :
    storedWave bank (i / 2) l j =
      centre (node_sampled bank (i / 2) l (node_first_node (node_bank_rule bank) + j)) := by
  have lt := Nat.div_lt_of_lt_mul (B.checks.cuts.lt_of_mem B.bands hb hi)
  --> lt : i / 2 < mode_cut (node_bank_bands bank)
  simp only [storedWave, node_spectrum_row, add_assoc, node_spectrum, Nat.add_sub_cancel_left,
    owner_eq (shelf := 2) low (box_lt (box_lt lt hl) hj), box_eq hj, box_eq hl]

theorem storedWave_eq_zero (lt : l < node_order (node_list bank) (i / 2)) :
    storedWave bank (i / 2) l j = 0 := by
  have := B.le_unit hb hi
  --> this : 0 < node_least_unit (node_list bank) b ∧ node_least_unit (node_list bank) b ≤ node_unit (node_list bank) (i / 2)
  have zero : synth_round 0 0 (node_unit (node_list bank) (i / 2)) = 0x80000000 :=
    Nat.div_eq_of_lt_le (by omega) (by omega)
  rw [B.storedWave_eq low hb hj hi hl, ← centre_zero]
  --> ⊢ centre (node_sampled bank (i / 2) l (node_first_node (node_bank_rule bank) + j)) = centre light_zero
  simp [-centre_zero, node_sampled, kept_eq_zero (.inl lt), node_narrow, zero, light_pack,
    light_zero]

omit hi hl in
/-- **The error of what a band receives at one node.** By its frame, no word has saturated. -/
theorem le_rounding (H : CombChecks) (F : FrameChecks) (f : C(Dir, ℂ)) :
    rss (band b) (fun i =>
        letI node := node_first_node (node_bank_rule bank) + j
        ⟪onDirs (nodeAmplitude bank i node), onDirs f⟫ - receive bank j (partialWave · f) i) ≤
      node_rounding bank b * ‖onDirs f‖ := by
  obtain ⟨s, hs, t, ht, e⟩ := (forall_teeth B.rule fun node => ∃ s < node_panels,
    letI comb := node_bank_rule bank * node_panels + s
    ∃ t < node_teeth comb, node = node_start shelfNodes comb + t).2 (⟨·, ·, ·, ·, rfl⟩) j hj
  --> s : ℕ;  hs : s < node_panels;  t : ℕ;  ht : t < node_teeth (node_bank_rule bank * node_panels + s)
  --> e : node_first_node (node_bank_rule bank) + j = node_start 0 (node_bank_rule bank * node_panels + s) + t
  let ε : ℝ := 1.33e-9 * (1 + 2048 / node_least_unit (node_list bank) b)
  have each {i} (hi : i ∈ band b) {l} (hl : l < node_bank_degrees bank) :
      letI node := node_first_node (node_bank_rule bank) + j
      ‖nodeWave bank (i / 2) node l - storedWave bank (i / 2) l j‖ ≤
        ∑ n ∈ range (node_kept bank (i / 2) s l), 4.7e-10 * ‖bankCoeff bank (i / 2) s l n‖ + ε := by
    obtain ⟨pos, le⟩ := B.le_unit hb hi
    --> pos : 0 < node_least_unit (node_list bank) b
    --> le : node_least_unit (node_list bank) b ≤ node_unit (node_list bank) (i / 2)
    have small := F.norm_storedWave_le low hb hj hi hl
    --> small : ‖storedWave bank (i / 2) l j‖ ≤ ↑(node_frame bank b j) / 2 ^ 29
    rw [B.storedWave_eq low hb hj hi hl, e] at small ⊢
    --> small : ‖centre (node_sampled bank (i / 2) l (node_start 0 (node_bank_rule bank * node_panels + s) + t))‖ ≤ ↑(node_frame bank b j) / 2 ^ 29
    --> ⊢ ‖nodeWave bank (i / 2) (node_start 0 (node_bank_rule bank * node_panels + s) + t) l - centre (node_sampled bank (i / 2) l (node_start 0 (node_bank_rule bank * node_panels + s) + t))‖ ≤ …
    grw [B.norm_nodeWave_sub_le low H hs ht (pos.trans_le le)
      (sound_of_le (by grw [small, (F.views _ low).2.2 b hb j hj]; norm_num)), ← le]
  have moduli := (rss_keptModuli_le hb s).trans
    (single_le_sum (fun s _ => rss_nonneg.trans (rss_keptModuli_le hb s)) (mem_range.2 hs))
  --> moduli : rss (band b) (keptModuli bank s) ≤ ∑ x ∈ range node_panels, node_band_size bank b x 2
  refine (rss_le_add (x := fun i => 4.7e-10 * ‖onDirs f‖ * keptModuli bank s i)
    (y := fun _ => ε * (√(node_bank_degrees bank) * ‖onDirs f‖))
    (rss_le_mul (norm_nonneg _) fun _ _ => norm_mul_le ..)
    (rss_le_card (norm_nonneg _) fun _ _ => le_rfl) fun i hi => ?_).trans ?_
  swap
  --> ⊢ ‖47e-11 * ‖onDirs f‖‖ * rss (band b) (keptModuli bank s) + ‖ε * (√↑(node_bank_degrees bank) * ‖onDirs f‖)‖ * √↑(#(band b)) ≤ node_rounding bank b * ‖onDirs f‖
  · grw [moduli, Real.norm_of_nonneg (by positivity), Real.norm_of_nonneg (by positivity),
      node_rounding, card_band, Nat.cast_mul (2 * _), Real.sqrt_mul (by positivity)]
    --> ⊢ 47e-11 * ‖onDirs f‖ * ∑ x ∈ range node_panels, node_band_size bank b x 2 + … * √↑(2 * node_width b) ≤ (47e-11 * ∑ s ∈ range node_panels, node_band_size bank b s 2 + 133e-11 * (√↑(2 * node_width b) * √↑(node_bank_degrees bank)) * (1 + 2048 / ↑(node_least_unit (node_list bank) b))) * ‖onDirs f‖
    exact le_of_eq (by ring)
  -- For the errors of the profiles we bound each partial wave, and for the others their whole norm.
  --> i : ℕ;  hi : i ∈ band b
  --> ⊢ ‖…‖ ≤ ‖47e-11 * ‖onDirs f‖ * keptModuli bank s i‖ + ‖ε * (√↑(node_bank_degrees bank) * ‖onDirs f‖)‖
  simp only [B.inner_amplitude, receive, ← sum_sub_distrib, ← sub_mul, ← map_sub]
  --> ⊢ ‖∑ x ∈ range (node_bank_degrees bank), (starRingEnd ℂ) (nodeWave bank (i / 2) … x - storedWave bank (i / 2) x j) * (partialWave (x, orderIndex bank i)) f‖ ≤ …
  grw [← Real.le_norm_self, ← Real.le_norm_self,
    norm_sum_le_of_le _ fun l hl =>
      norm_mul_le_of_le ((Complex.norm_conj _).trans_le (each hi (mem_range.1 hl))) le_rfl]
  --> ⊢ ∑ b ∈ range (node_bank_degrees bank), (∑ n ∈ range (node_kept bank (i / 2) s b), 47e-11 * ‖bankCoeff bank (i / 2) s b n‖ + ε) * ‖(partialWave (b, orderIndex bank i)) f‖ ≤ … + …
  simp only [add_mul, sum_add_distrib]
  --> ⊢ ∑ x ∈ range (node_bank_degrees bank), (∑ n ∈ range (node_kept bank (i / 2) s x), 47e-11 * ‖bankCoeff bank (i / 2) s x n‖) * ‖(partialWave (x, orderIndex bank i)) f‖ + ∑ x ∈ range (node_bank_degrees bank), ε * ‖(partialWave (x, orderIndex bank i)) f‖ ≤ …
  refine add_le_add ?_ ?_
  --> ⊢ ∑ x ∈ range (node_bank_degrees bank), (∑ n ∈ range (node_kept bank (i / 2) s x), 47e-11 * ‖bankCoeff bank (i / 2) s x n‖) * ‖(partialWave (x, orderIndex bank i)) f‖ ≤ 47e-11 * ‖onDirs f‖ * keptModuli bank s i
  · grw [sum_le_sum_of_subset_of_nonneg (range_mono B.degrees) fun _ _ _ => by positivity]
    --> ⊢ ∑ i_1 ∈ range node_most_degrees, (∑ n ∈ range (node_kept bank (i / 2) s i_1), 47e-11 * ‖bankCoeff bank (i / 2) s i_1 n‖) * ‖(partialWave (i_1, orderIndex bank i)) f‖ ≤ …
    simp only [keptModuli, sum_mul, mul_sum]
    --> ⊢ ∑ x ∈ range node_most_degrees, ∑ i_1 ∈ range (node_kept bank (i / 2) s x), 47e-11 * ‖bankCoeff bank (i / 2) s x i_1‖ * ‖(partialWave (x, orderIndex bank i)) f‖ ≤ ∑ x ∈ range node_most_degrees, ∑ i_1 ∈ range (node_kept bank (i / 2) s x), 47e-11 * ‖onDirs f‖ * (live (orderIndex bank i) * ‖bankCoeff bank (i / 2) s x i_1‖)
    gcongr ∑ l ∈ _, ∑ n ∈ _, ?_
    --> l : ℕ;  a✝¹ : l ∈ range node_most_degrees;  n : ℕ;  a✝ : n ∈ range (node_kept bank (i / 2) s l)
    --> ⊢ 47e-11 * ‖bankCoeff bank (i / 2) s l n‖ * ‖(partialWave (l, orderIndex bank i)) f‖ ≤ 47e-11 * ‖onDirs f‖ * (live (orderIndex bank i) * ‖bankCoeff bank (i / 2) s l n‖)
    grw [show ‖partialWave _ f‖ ≤ _ from norm_inner_le_norm (𝕜 := ℂ) _ (onDirs f),
      norm_multipole_le_live]
    --> ⊢ … * (live (orderIndex bank i) * ‖onDirs f‖) ≤ …
    linarith
  --> ⊢ ∑ x ∈ range (node_bank_degrees bank), ε * ‖(partialWave (x, orderIndex bank i)) f‖ ≤ ε * (√↑(node_bank_degrees bank) * ‖onDirs f‖)
  · have bessel := rss_partialWave_le (range (node_bank_degrees bank) ×ˢ {orderIndex bank i}) f
    --> bessel : (rss (range (node_bank_degrees bank) ×ˢ {orderIndex bank i}) fun x => (partialWave x) f) ≤ ‖onDirs f‖
    have cauchy := sum_mul_le_rss (s := range (node_bank_degrees bank)) (fun _ => (1 : ℝ))
      fun l => partialWave (l, orderIndex bank i) f
    --> cauchy : ∑ i_1 ∈ range (node_bank_degrees bank), ‖1‖ * ‖(partialWave (i_1, orderIndex bank i)) f‖ ≤ (rss (range (node_bank_degrees bank)) fun x => 1) * rss (range (node_bank_degrees bank)) fun l => (partialWave (l, orderIndex bank i)) f
    simp [rss] at bessel cauchy
    --> bessel : √(∑ x ∈ range (node_bank_degrees bank), ‖(partialWave (x, orderIndex bank i)) f‖ ^ 2) ≤ ‖onDirs f‖
    --> cauchy : ∑ x ∈ range (node_bank_degrees bank), ‖(partialWave (x, orderIndex bank i)) f‖ ≤ √↑(node_bank_degrees bank) * √(∑ x ∈ range (node_bank_degrees bank), ‖(partialWave (x, orderIndex bank i)) f‖ ^ 2)
    grw [← mul_sum, cauchy, bessel]

end IsBank

/-! ### Several bands together -/

/-- Bessel's inequality for vectors that are only nearly orthogonal. -/
theorem sum_le_of_gram {κ : Type} {s : Finset ℕ} {t : Finset κ} {R : ℕ → κ → ℂ} {a : ℝ}
    {w : ℕ → ℝ} (rows : ∀ i ∈ s, ∑ e ∈ s, ‖∑ k ∈ t, conj (R i k) * R e k‖ ≤ a * w i ^ 2)
    (v : κ → ℂ) (z : ℕ → ℂ) :
    ∑ i ∈ s, ‖∑ k ∈ t, conj (R i k) * v k‖ * ‖z i‖ ≤ √a * rss t v * rss s fun i => w i * z i := by
  -- We give each factor the phase of its overlap.
  obtain ⟨y, size, phase⟩ : ∃ y : ℕ → ℂ, (∀ i, ‖y i‖ = ‖z i‖) ∧
      ∀ i, letI x := ∑ k ∈ t, conj (R i k) * v k; conj (y i) * x = (‖x‖ * ‖z i‖ : ℝ) := by
    choose c unit eq using fun i => Complex.exists_norm_eq_mul_self (∑ k ∈ t, conj (R i k) * v k)
    --> c : ℕ → ℂ;  unit : ∀ (i : ℕ), ‖c i‖ = 1
    --> eq : ∀ (i : ℕ), ↑‖∑ k ∈ t, (starRingEnd ℂ) (R i k) * v k‖ = c i * ∑ k ∈ t, (starRingEnd ℂ) (R i k) * v k
    exact ⟨fun i => conj (c i) * ‖z i‖, by simp [unit], by simp [eq, mul_right_comm]⟩
  have dual : rss t (fun k => ∑ i ∈ s, y i * R i k) ≤ √a * rss s fun i => w i * z i := by
    have schur := Math.schur_test (s := s) (w := 1) (c := (a * w · ^ 2))
      (a := fun i e => ‖∑ k ∈ t, conj (R i k) * R e k‖) (fun _ _ => norm_nonneg _)
      (fun _ _ => (Complex.norm_conj _).symm.trans (congrArg _ (by simp [mul_comm])))
      (by simpa using rows) (‖y ·‖)
    --> schur : ∑ i ∈ s, ∑ j ∈ s, ‖∑ k ∈ t, (starRingEnd ℂ) (R i k) * R j k‖ * (‖y i‖ * ‖y j‖) ≤ ∑ i ∈ s, a * w i ^ 2 * ‖y i‖ ^ 2
    have square (x : κ → ℂ) : rss t x ^ 2 = ‖∑ i ∈ t, conj (x i) * x i‖ := by
      rw [← Complex.norm_of_nonneg (sq_nonneg _)]; /-> ⊢ ‖↑(rss t x ^ 2)‖ = ‖∑ i ∈ t, (starRingEnd ℂ) (x i) * x i‖ -/ simp [rss_sq, Complex.conj_mul']
    rw [rss.eq_1 s, ← Real.sqrt_mul' _ (by positivity), mul_sum]
    --> ⊢ (rss t fun k => ∑ i ∈ s, y i * R i k) ≤ √(∑ i ∈ s, a * ‖↑(w i) * z i‖ ^ 2)
    refine Real.le_sqrt_of_sq_le (le_trans ?_ (schur.trans (by simp [size, mul_pow, mul_assoc])))
    --> ⊢ … ^ 2 ≤ ∑ i ∈ s, ∑ j ∈ s, ‖∑ k ∈ t, (starRingEnd ℂ) (R i k) * R j k‖ * (‖y i‖ * ‖y j‖)
    simp only [square, map_sum, sum_mul_sum, sum_comm (s := t), map_mul, mul_mul_mul_comm (conj _)]
    --> ⊢ ‖∑ x ∈ s, ∑ y_1 ∈ s, ∑ x_1 ∈ t, (starRingEnd ℂ) (y x) * y y_1 * ((starRingEnd ℂ) (R x x_1) * R y_1 x_1)‖ ≤ …
    exact norm_sum_le_of_le _
      fun i _ => norm_sum_le_of_le _ fun e _ => by rw [← mul_sum, mul_comm]; /-> i : ℕ;  x✝¹ : i ∈ s;  e : ℕ;  x✝ : e ∈ s  ⊢ ‖(∑ i_1 ∈ t, (starRingEnd ℂ) (R i i_1) * R e i_1) * ((starRingEnd ℂ) (y i) * y e)‖ ≤ ‖∑ k ∈ t, (starRingEnd ℂ) (R i k) * R e k‖ * (‖y i‖ * ‖y e‖) -/ simp
  have le := norm_sum_le_rss (z := fun k => conj (∑ i ∈ s, y i * R i k) * v k) dual
    (le_refl (rss t v)) fun _ _ => by rw [norm_mul, Complex.norm_conj]
  --> le : ‖∑ i ∈ t, (starRingEnd ℂ) (∑ i_1 ∈ s, y i_1 * R i_1 i) * v i‖ ≤ (√a * rss s fun i => ↑(w i) * z i) * rss t v
  simp only [map_sum, map_mul, sum_mul, sum_comm (s := t), mul_assoc, ← mul_sum, phase,
    ← Complex.ofReal_sum, Complex.norm_real] at le
  --> le : ‖∑ i ∈ s, ‖∑ k ∈ t, (starRingEnd ℂ) (R i k) * v k‖ * ‖z i‖‖ ≤ √a * ((rss s fun i => ↑(w i) * z i) * rss t v)
  linarith [(Real.le_norm_self _).trans le]

/-- The checker's sums for one row of the Gram matrix. -/
theorem le_gram (hb : b < node_bank_bands bank) (hi : i / 2 < mode_cut (node_bank_bands bank)) :
    ∑ e ∈ band b, (if orderIndex bank e = orderIndex bank i then
        ‖∑ l ∈ range (node_bank_degrees bank), ∑ j ∈ range (node_nodes (node_bank_rule bank)),
          conj (storedWave bank (i / 2) l j) * storedWave bank (e / 2) l j‖
        else 0) ≤
      node_gram bank (i / 2) b := by
  have same (j e) (he : e ∈ range 2) : orderIndex bank (2 * j + e) = orderIndex bank i ↔
      e = i % 2 ∧ node_order (node_list bank) j = node_order (node_list bank) (i / 2) := by
    simp only [orderIndex, twin_eq he]; /-> ⊢ 2 * node_order (node_list bank) j + e = 2 * node_order (node_list bank) (i / 2) + i % 2 ↔ … -/ grind
  unfold node_gram
  extract_lets nodes degrees total overlap
  --> nodes degrees : ℕ;  total : ℕ → ℕ → ℕ → ℝ;  overlap : ℕ → ℝ
  --> ⊢ … ≤ if i / 2 < mode_cut (node_bank_bands bank) ∧ b < node_bank_bands bank then ∑ e ∈ range (node_width b), overlap (mode_cut b + e) else 0
  have side := mem_range.2 (i.mod_lt two_pos)
  --> side : i % 2 ∈ range 2
  simp +contextual only [sum_band, sum_twins, ← add_assoc, ← mul_add, same]
  --> ⊢ (∑ x ∈ range (node_width b), ∑ x_1 ∈ range 2, if x_1 = i % 2 ∧ node_order (node_list bank) (mode_cut b + x) = node_order (node_list bank) (i / 2) then ‖∑ x_2 ∈ range (node_bank_degrees bank), ∑ x_3 ∈ …, (starRingEnd ℂ) (storedWave bank (i / 2) x_2 x_3) * storedWave bank ((2 * (mode_cut b + x) + i % 2) / 2) x_2 x_3‖ else 0) ≤ …
  simp only [ite_and, sum_ite_eq', side, twin_eq side, hb, hi, ite_true, overlap]
  gcongr with e
  --> e : ℕ;  a✝ : e ∈ range (node_width b)  ⊢ (long)
  split
  swap
  --> h✝ : ¬node_order (node_list bank) (mode_cut b + e) = node_order (node_list bank) (i / 2)  ⊢ 0 ≤ 0
  · rfl
  --> h✝ : node_order (node_list bank) (mode_cut b + e) = node_order (node_list bank) (i / 2)
  --> ⊢ ‖∑ x ∈ range (node_bank_degrees bank), ∑ x_1 ∈ …, (starRingEnd ℂ) (storedWave bank (i / 2) x x_1) * storedWave bank (mode_cut b + e) x x_1‖ ≤ 3e-14 * ↑nodes * ↑degrees + √(∑ part ∈ range 2, (∑ l ∈ range degrees, total part (node_spectrum_row bank (i / 2) l) (node_spectrum_row bank (mode_cut b + e) l)) ^ 2)
  let z (p) := ∑ l ∈ range degrees,
    total p (node_spectrum_row bank (i / 2) l) (node_spectrum_row bank (mode_cut b + e) l)
  refine (norm_le_norm_sub_add _ ⟨z 0, z 1⟩).trans
    (add_le_add ?_ (by simp [Complex.norm_eq_sqrt_sq_add_sq, sum_range_succ, z]))
  --> ⊢ ‖… - { re := z 0, im := z 1 }‖ ≤ 3e-14 * ↑nodes * ↑degrees
  refine (norm_le_of_lanes (δ := ∑ _ ∈ range degrees, 2 * nodes / 2 ^ 47) fun p hp => ?_).trans
    (by simp; /-> ⊢ 1.42 * (↑degrees * (2 * ↑nodes / 2 ^ 47)) ≤ 3e-14 * ↑nodes * ↑degrees -/ linarith [show (0 : ℝ) ≤ nodes * degrees by positivity])
  --> p : ℕ;  hp : p < 2
  --> ⊢ |(reIm p) (… - { re := z 0, im := z 1 })| ≤ ∑ x ∈ range degrees, 2 * ↑nodes / 2 ^ 47
  rw [map_sub, show reIm p ⟨z 0, z 1⟩ = z p by interval_cases p <;> rfl, map_sum, ← sum_sub_distrib]
  --> ⊢ |∑ x ∈ range (node_bank_degrees bank), ((reIm p) (∑ x_1 ∈ …, …) - total p (node_spectrum_row bank (i / 2) x) (node_spectrum_row bank (mode_cut b + e) x))| ≤ …
  refine norm_sum_le_of_le (E := ℝ) _ fun l _ => ?_
  --> l : ℕ;  x✝ : l ∈ range (node_bank_degrees bank)
  --> ⊢ ‖(reIm p) (∑ x ∈ …, (starRingEnd ℂ) (storedWave bank (i / 2) l x) * storedWave bank (mode_cut b + e) l x) - total p (node_spectrum_row bank (i / 2) l) (node_spectrum_row bank (mode_cut b + e) l)‖ ≤ 2 * ↑nodes / 2 ^ 47
  have := total_dot p nodes (node_spectrum <| node_spectrum_row bank (i / 2) l + ·)
    (node_spectrum <| node_spectrum_row bank (mode_cut b + e) l + ·)
  --> this : Total nodes (∑ j ∈ range nodes, node_cross p (node_spectrum (node_spectrum_row bank (i / 2) l + j)) (node_spectrum (node_spectrum_row bank (mode_cut b + e) l + j))) ((reIm p) (∑ j ∈ range nodes, (starRingEnd ℂ) (centre (node_spectrum (node_spectrum_row bank (i / 2) l + j))) * centre (node_spectrum (node_spectrum_row bank (mode_cut b + e) l + j))))
  push_cast [Total, total, storedWave, Real.norm_eq_abs, abs_le] at this ⊢
  constructor <;> linarith

/-- The weight with which place `i` of list `k` feels a misfit. -/
def presence (k i : ℕ) : ℝ := node_presence k (i / 2) / 2 ^ 20

theorem presence_mem (k i : ℕ) : presence k i ∈ Set.Ioc 0 1 := by
  obtain ⟨pos, le⟩ : 0 < node_presence k (i / 2) ∧ node_presence k (i / 2) ≤ 2 ^ 20 := by
    unfold node_presence; /-> ⊢ 0 < 4096 * (256 - node_absence k (i / 2) % 256) ∧ 4096 * (256 - node_absence k (i / 2) % 256) ≤ 2 ^ 20 -/ omega
  exact ⟨by unfold presence; positivity, div_le_one_of_le₀ (mod_cast le) (by simp)⟩

/-- The places from band `b` to the end of its group, within the first `n` bands of list `k`. -/
abbrev group (k n b : ℕ) : Finset ℕ := places b (min (node_until k b) n)

/-- From band `b` to the end of its group, the errors `ε` are at most their presences times a vector
of norm `a`. We state this by pairing them with any `z`. -/
def IsFaint (k n b : ℕ) (ε : ℕ → ℂ) (a : ℝ) : Prop :=
  ∀ z : ℕ → ℂ, ∑ i ∈ group k n b, ‖ε i‖ * ‖z i‖ ≤ a * rss (group k n b) fun i => presence k i * z i

theorem IsFaint.mono {ε : ℕ → ℂ} {a c : ℝ} (h : IsFaint l n b ε a) (le : a ≤ c) :
    IsFaint l n b ε c :=
  fun z => (h z).trans (mul_le_mul_of_nonneg_right le rss_nonneg)

/-- **What a group of bands receives** of any function, whose amplitude at node `j` is `f j`. -/
theorem IsBank.isFaint (B : IsBank bank) (hn : n ≤ node_bank_bands bank) (hb : b < n)
    (f : ℕ → C(Dir, ℂ)) :
    letI nodes := range (node_nodes (node_bank_rule bank))
    IsFaint (node_list bank) n b (∑ j ∈ nodes, receive bank j (partialWave · (f j)) ·)
      (node_norm bank b * rss nodes fun j => onDirs (f j)) := fun z => by
  --> ⊢ ∑ i ∈ group (node_list bank) n b, ‖(fun x => ∑ j ∈ range (node_nodes (node_bank_rule bank)), receive bank j (fun x => (partialWave x) (f j)) x) i‖ * ‖z i‖ ≤ (node_norm bank b * rss (range (node_nodes (node_bank_rule bank))) fun j => onDirs (f j)) * rss (group (node_list bank) n b) fun i => ↑(presence (node_list bank) i) * z i
  let s := group (node_list bank) n b
  let high := min (node_until (node_list bank) b) (node_bank_bands bank)
  have later : b < node_until (node_list bank) b := le_max_left (b + 1) _
  have top : high ≤ mode_most_bands := min_le_of_right_le B.bands
  have inside : s ⊆ places b high := B.checks.cuts.places_subset top le_rfl (by omega) (by omega)
  have mem {i} (hi : i ∈ s) := mem_image_of_mem (orderIndex bank) hi
  --> mem : ∀ {i : ℕ}, i ∈ s → orderIndex bank i ∈ image (orderIndex bank) s
  have bessel := sum_le_of_gram (s := s) (w := presence (node_list bank))
    (a := node_worst (mode_cut high - mode_cut b) bank b high)
    (t := range (node_nodes (node_bank_rule bank)) ×ˢ
      range (node_bank_degrees bank) ×ˢ s.image (orderIndex bank))
    (R := fun i k => if k.2.2 = orderIndex bank i then storedWave bank (i / 2) k.2.1 k.1 else 0)
    (fun i hi => ?_) (fun k => partialWave k.2 (f k.1)) z
  · refine (sum_congr rfl fun i hi => ?_).trans_le
      (bessel.trans (mul_le_mul_of_nonneg_right ?_ rss_nonneg))
    --> i : ℕ;  hi : i ∈ group (node_list bank) n b
    --> ⊢ … = ‖∑ k ∈ range (node_nodes (node_bank_rule bank)) ×ˢ range (node_bank_degrees bank) ×ˢ image (orderIndex bank) s, (starRingEnd ℂ) (if k.2.2 = orderIndex bank i then storedWave bank (i / 2) k.2.1 k.1 else 0) * (partialWave k.2) (f k.1)‖ * ‖z i‖
    · simp only [receive, sum_product, apply_ite conj, map_zero, ite_mul, zero_mul, sum_ite_eq',
        mem hi, ite_true]
    --> ⊢ (√(node_worst (mode_cut high - mode_cut b) bank b high) * rss (… ×ˢ range (node_bank_degrees bank) ×ˢ image (orderIndex bank) s) fun k => (partialWave k.2) (f k.1)) ≤ node_norm bank b * …
    rw [node_norm, rss, rss, sum_product]
    --> ⊢ … * √(∑ x ∈ …, ∑ y ∈ …, ‖(partialWave (x, y).2) (f (x, y).1)‖ ^ 2) ≤ √(node_worst (mode_cut (min (node_until (node_list bank) b) (node_bank_bands bank)) - mode_cut b) bank b (min (node_until (node_list bank) b) (node_bank_bands bank))) * √(∑ i ∈ range (node_nodes (node_bank_rule bank)), ‖onDirs (f i)‖ ^ 2)
    gcongr with j
    --> j : ℕ;  a✝ : j ∈ range (node_nodes (node_bank_rule bank))
    --> ⊢ ∑ y ∈ …, ‖(partialWave (j, y).2) (f (j, y).1)‖ ^ 2 ≤ ‖onDirs (f j)‖ ^ 2
    exact (Real.sqrt_le_iff.1 (rss_partialWave_le _ (f j))).2
  -- The checker has found the largest sum of a row of the Gram matrix.
  --> i : ℕ;  hi : i ∈ s
  --> ⊢ ∑ e ∈ s, ‖∑ k ∈ … ×ˢ range (node_bank_degrees bank) ×ˢ image (orderIndex bank) s, (starRingEnd ℂ) (if k.2.2 = orderIndex bank i then storedWave bank (i / 2) k.2.1 k.1 else 0) * if k.2.2 = orderIndex bank e then storedWave bank (e / 2) k.2.1 k.1 else 0‖ ≤ node_worst (mode_cut high - mode_cut b) bank b high * presence (node_list bank) i ^ 2
  have worst (n) : ∀ k < n, (∑ c ∈ range (high - b), node_gram bank (mode_cut b + k) (b + c)) /
        (node_presence (node_list bank) (mode_cut b + k) / 0x100000) ^ 2 ≤
      node_worst n bank b high := by
    induction n with
    --> hn : n ≤ node_bank_bands bank;  hb : b < n  ⊢ ∀ k < 0, … ≤ node_worst 0 bank b high
    | zero => simp
    | succ n ih =>
      --> ih : ∀ k < n, (∑ c ∈ range (high - b), node_gram bank (mode_cut b + k) (b + c)) / (↑(node_presence (node_list bank) (mode_cut b + k)) / 1048576) ^ 2 ≤ node_worst n bank b high
      --> ⊢ ∀ k < n + 1, … ≤ node_worst (n + 1) bank b high
      rw [node_worst, ite_eq_right n.succ_ne_zero, Nat.forall_lt_succ_right]
      exact ⟨fun k hk => le_max_of_le_left (ih k hk), le_max_right ..⟩
  replace hi := mem_Ico.1 (inside hi)
  --> hi : 2 * mode_cut b ≤ i ∧ i < 2 * mode_cut high
  have cut := B.checks.cuts.mono B.bands (show high ≤ _ from min_le_right ..)
  --> cut : mode_cut high ≤ mode_cut (node_bank_bands bank)
  simp +contextual only [sum_product, mul_ite, mul_zero, sum_ite_eq', mem, ite_true]
  --> ⊢ ∑ x ∈ s, ‖∑ x_1 ∈ …, ∑ x_2 ∈ range (node_bank_degrees bank), (starRingEnd ℂ) (if orderIndex bank x = orderIndex bank i then storedWave bank (i / 2) x_2 x_1 else 0) * storedWave bank (x / 2) x_2 x_1‖ ≤ …
  grw [← worst _ (i / 2 - mode_cut b) (by omega), Nat.add_sub_cancel' (by omega),
    show (0x100000 : ℝ) = 2 ^ 20 by norm_num, ← presence,
    div_mul_cancel₀ _ (pow_pos (presence_mem ..).1 2).ne', ← sum_Ico_eq_sum_range,
    sum_le_sum_of_subset_of_nonneg inside fun _ _ _ => norm_nonneg _,
    B.checks.cuts.sum_places top (by omega)]
  --> ⊢ ∑ b ∈ Ico b high, ∑ i_1 ∈ band b, ‖∑ x ∈ …, ∑ x_1 ∈ range (node_bank_degrees bank), (starRingEnd ℂ) (if orderIndex bank i_1 = orderIndex bank i then storedWave bank (i / 2) x_1 x else 0) * storedWave bank (i_1 / 2) x_1 x‖ ≤ ∑ k ∈ Ico b high, node_gram bank (i / 2) k
  refine sum_le_sum fun c hc =>
    (sum_congr rfl fun e _ => ?_).trans_le (le_gram (lt_min_iff.1 (mem_Ico.1 hc).2).2 (by omega))
  --> c : ℕ;  hc : c ∈ Ico b high;  e : ℕ;  x✝ : e ∈ band c
  --> ⊢ ‖∑ x ∈ …, ∑ x_1 ∈ range (node_bank_degrees bank), (starRingEnd ℂ) (if orderIndex bank e = orderIndex bank i then storedWave bank (i / 2) x_1 x else 0) * storedWave bank (e / 2) x_1 x‖ = if orderIndex bank e = orderIndex bank i then ‖∑ l ∈ range (node_bank_degrees bank), ∑ j ∈ range (node_nodes (node_bank_rule bank)), (starRingEnd ℂ) (storedWave bank (i / 2) l j) * storedWave bank (e / 2) l j‖ else 0
  rw [sum_comm]
  --> ⊢ ‖∑ y ∈ range (node_bank_degrees bank), ∑ x ∈ …, (starRingEnd ℂ) (if … then storedWave bank (i / 2) y x else 0) * storedWave bank (e / 2) y x‖ = …
  split <;> simp

end Jellium.Sharp.HigherOrder

end

end Jellium.Upper.Sharp.HigherOrder.Receiver

section Jellium.Upper.Sharp.HigherOrder.Fit

/-!
# Replacing a function by spherical pulses

At each wave number, the function is a sum of sources and a misfit. No motion changes the norm of
the misfit, so one computation covers all places of the two dipoles. By Bessel's inequality we pay
for it only once, however many bands receive it.

A *source* is spherical about some point, and its *pulse* is its amplitude at each wave number
(`Fits.py`). The main statements are `IsFit.rss_overlap_sub_le` and `IsFit.isFaint`.
-/

open Finset Numerics Jellium.Math Jellium.Kick Jellium.Dipoles Jellium.Sharp.Sea
  Jellium.Sharp.LeadingOrder
open Jellium.Math (Dir)
open scoped ComplexConjugate ComplexInnerProductSpace

noncomputable section

namespace Jellium.Sharp.HigherOrder

/-- The assertions of `Fits.py`, and of what it imports. -/
structure FitChecks : Prop extends MeshChecks, FrameChecks where
  fits : 3 * node_end 8 ≤ 0x100000 ∧ ∀ fit < node_fits, node_fit_holds fit = 1

/-- The fit stands for place `c` of its list. -/
structure IsFit (fit c : ℕ) : Prop where
  checks : FitChecks
  lt : fit < node_fits
  mode : node_fit_mode fit = c / 2
  alive : c % 2 ≤ node_order (node_list (node_fit_bank fit)) (c / 2)
  isBank : IsBank (node_fit_bank fit)
  sends : node_receivers ≤ node_fit_bank fit
  band_lt : node_fit_band fit < node_bank_bands (node_fit_bank fit)
  mem : c ∈ band (node_fit_band fit)
  few : node_sources fit < 64
  images_le : node_fit_images fit ≤ node_fit_rings fit
  radius_mem : ∀ s < node_sources fit, node_radius (node_source_radius fit s) ∈ Set.Ioc 0 32

/-- Negation (1), conjugation (2), or both. -/
def flipped (n : ℕ) : ℂ ≃ₗᵢ[ℝ] ℂ := .neg ℝ ^ n * Complex.conjLIE ^ (n / 2)

/-- The place of source `s`, as its own dipole sees it. -/
def sourcePlace (fit part s : ℕ) : Space :=
  polarRotation (node_source_theta fit s) (node_source_phi fit part s)
    (onAxis (node_radius (node_source_radius fit s)))

/-- The amplitude of source `s` at node `j`. -/
def sourcePulse (fit s j : ℕ) : ℂ :=
  flipped (node_flips fit s)
    (centre (node_pulse (node_ring_pulse (node_first_ring fit + node_source_ring fit s) + j)))

/-- Node `j` of the rule of a bank. -/
abbrev bankNode (bank j : ℕ) : ℕ := node_first_node (node_bank_rule bank) + j

/-- What the sources miss of the function at place `c`, at node `j`. -/
def sourceMisfit (fit c j : ℕ) : C(Dir, ℂ) :=
  letI node := bankNode (node_fit_bank fit) j
  nodeAmplitude (node_fit_bank fit) c node - ∑ s ∈ range (node_sources fit),
    sourcePulse fit s j • monopole (node_number node) (sourcePlace fit (c % 2) s)

/-- The overlap of the receiver at place `i` with the misfit, after the motion `g`. -/
def unfitted (bank fit c : ℕ) (g : RigidMotion) (i : ℕ) : ℂ :=
  ∑ j ∈ range (node_nodes (node_bank_rule bank)), receive bank j
    (partialWave · (transportWaves (node_number (bankNode bank j)) g (sourceMisfit fit c j))) i

/-- The overlap of the receiver at place `i` with a source at the point `y`. A plate tabulates
this. -/
def response (bank : ℕ) (pulse : ℕ → ℂ) (y : Space) (i : ℕ) : ℂ :=
  ∑ j ∈ range (node_nodes (node_bank_rule bank)),
    pulse j * receive bank j (sourceWaves (node_number (bankNode bank j)) y) i

variable {bank fit b c i n p : ℕ}

theorem flips_lt (fit s : ℕ) : node_flips fit s < 4 := by grind [node_flips]

theorem flipped_apply (h : n < 4) (z : ℂ) :
    flipped n z = (-1) ^ n * if n < 2 then z else conj z := by
  interval_cases n <;> simp [flipped, pow_succ]

theorem reIm_flipped (h : n < 4) (hp : p < 2) (z : ℂ) :
    reIm p (flipped n z) = (-1) ^ (n + p * (n / 2)) * reIm p z := by
  rw [flipped_apply h]
  --> ⊢ (reIm p) ((-1) ^ n * if n < 2 then z else (starRingEnd ℂ) z) = (-1) ^ (n + p * (n / 2)) * (reIm p) z
  interval_cases n <;> interval_cases p <;> norm_num

theorem sourcePlace_apply (part s : ℕ) (axis : Fin 3) :
    sourcePlace fit part s axis = node_source_place fit part s axis := by
  fin_cases axis <;> simp [node_source_place, sourcePlace, polarRotation_apply, polarRotationFun,
    onAxis, node_phase] <;> ring

/-- **A real receiver hears the image of a source as the conjugate**, so they can share a plate. -/
theorem FrameChecks.response_flipped (H : FrameChecks) (low : bank < node_receivers)
    (hb : b < node_bank_bands bank) (hi : i ∈ band b) (h : n < 4)
    (real : 2 ≤ n → node_list bank % 9 < 2) (pulse : ℕ → ℂ) (y : Space) :
    response bank (flipped n <| pulse ·) y i =
      flipped n (response bank pulse (if n < 2 then y else -y) i) := by
  rw [response, response, map_sum]
  --> ⊢ ∑ j ∈ range (node_nodes (node_bank_rule bank)), (flipped n) (pulse j) * receive bank j (sourceWaves (node_number (bankNode bank j)) y) i = ∑ x ∈ range (node_nodes (node_bank_rule bank)), (flipped n) (pulse x * receive bank x (sourceWaves (node_number (bankNode bank x)) (if n < 2 then y else -y)) i)
  refine sum_congr rfl fun j hj => ?_
  --> j : ℕ;  hj : j ∈ range (node_nodes (node_bank_rule bank))
  --> ⊢ … = (flipped n) (pulse j * receive bank j (sourceWaves (node_number (bankNode bank j)) (if n < 2 then y else -y)) i)
  simp only [flipped_apply h, mul_assoc]
  --> ⊢ (-1) ^ n * ((if n < 2 then pulse j else (starRingEnd ℂ) (pulse j)) * …) = (-1) ^ n * if n < 2 then pulse j * … else (starRingEnd ℂ) (pulse j * receive bank j (sourceWaves (node_number (bankNode bank j)) (if n < 2 then y else -y)) i)
  split
  --> h✝ : n < 2
  --> ⊢ (-1) ^ n * (pulse j * …) = (-1) ^ n * (pulse j * receive bank j (sourceWaves (node_number (bankNode bank j)) y) i)
  · rfl
  --> h✝ : ¬n < 2
  --> ⊢ (-1) ^ n * ((starRingEnd ℂ) (pulse j) * …) = (-1) ^ n * (starRingEnd ℂ) (pulse j * receive bank j (sourceWaves (node_number (bankNode bank j)) (-y)) i)
  simp only [receive, map_mul, map_sum, conj_sourceWaves_neg, Complex.conj_conj]
  --> ⊢ (-1) ^ n * ((starRingEnd ℂ) (pulse j) * ∑ l ∈ range (node_bank_degrees bank), (starRingEnd ℂ) (storedWave bank (i / 2) l j) * sourceWaves (node_number (bankNode bank j)) y (l, orderIndex bank i)) = (-1) ^ n * ((starRingEnd ℂ) (pulse j) * ∑ x ∈ range (node_bank_degrees bank), storedWave bank (i / 2) x j * ((-1) ^ x * sourceWaves (node_number (bankNode bank j)) y (x, orderIndex bank i)))
  congr! 3 with l hl
  --> l : ℕ;  hl : l ∈ range (node_bank_degrees bank)
  --> ⊢ … = storedWave bank (i / 2) l j * ((-1) ^ l * sourceWaves (node_number (bankNode bank j)) y (l, orderIndex bank i))
  rw [H.conj_storedWave low hb (mem_range.1 hj) hi (mem_range.1 hl) (real (by omega))]
  --> ⊢ (-1) ^ l * storedWave bank (i / 2) l j * … = …
  ring

/-- The squared distance of a vector from a sum, with each pair of terms taken only once. -/
theorem norm_sub_sum_sq {H : Type*} [NormedAddCommGroup H] [InnerProductSpace ℂ H] (S : H)
    (P : ℕ → H) (n : ℕ) :
    ‖S - ∑ s ∈ range n, P s‖ ^ 2 = ‖S‖ ^ 2 +
      ∑ s ∈ range n, (⟪P s, P s⟫.re + 2 * (∑ t ∈ range s, ⟪P t, P s⟫.re - ⟪S, P s⟫.re)) := by
  induction n with
  --> ⊢ ‖S - ∑ s ∈ range 0, P s‖ ^ 2 = ‖S‖ ^ 2 + ∑ s ∈ range 0, …
  | zero => simp
  | succ n ih =>
    --> ih : ‖S - ∑ s ∈ range n, P s‖ ^ 2 = ‖S‖ ^ 2 + ∑ s ∈ range n, (⟪P s, P s⟫.re + 2 * (∑ t ∈ range s, ⟪P t, P s⟫.re - ⟪S, P s⟫.re))
    --> ⊢ ‖S - ∑ s ∈ range (n + 1), P s‖ ^ 2 = ‖S‖ ^ 2 + ∑ s ∈ range (n + 1), …
    rw [sum_range_succ, sum_range_succ, ← sub_sub, norm_sub_sq (𝕜 := ℂ), ih, inner_sub_left,
      sum_inner, map_sub, map_sum, ← inner_self_eq_norm_sq (𝕜 := ℂ) (P n)]
    --> ⊢ ‖S‖ ^ 2 + ∑ s ∈ range n, … - 2 * (RCLike.re ⟪S, P n⟫ - ∑ x ∈ range n, RCLike.re ⟪P x, P n⟫) + RCLike.re ⟪P n, P n⟫ = ‖S‖ ^ 2 + (∑ x ∈ range n, (⟪P x, P x⟫.re + 2 * (∑ t ∈ range x, ⟪P t, P x⟫.re - ⟪S, P x⟫.re)) + (⟪P n, P n⟫.re + 2 * (∑ t ∈ range n, ⟪P t, P n⟫.re - ⟪S, P n⟫.re)))
    simp only [RCLike.re_to_complex]
    --> ⊢ … - 2 * (⟪S, P n⟫.re - ∑ x ∈ range n, ⟪P x, P n⟫.re) + ⟪P n, P n⟫.re = ‖S‖ ^ 2 + (∑ s ∈ range n, (⟪P s, P s⟫.re + 2 * (∑ t ∈ range s, ⟪P t, P s⟫.re - ⟪S, P s⟫.re)) + …)
    ring

theorem FitChecks.isFit (H : FitChecks) (lt : fit < node_fits) (mode : node_fit_mode fit = c / 2)
    (alive : c % 2 ≤ node_order (node_list (node_fit_bank fit)) (c / 2)) : IsFit fit c :=
  have ⟨sends, bank, hb, _, _, few, images, radii⟩ := of_holds (H.fits.2 _ lt)
  ⟨H, lt, mode, alive, H.isBank bank, sends, hb, mem_Ico.2 (by omega), few, images, radii⟩

namespace IsFit

variable (h : IsFit fit c)
include h

local notation "𝐬" => node_fit_bank fit

/-- **The checker's norms** of the misfit and of the function itself. -/
theorem misfit_spec (what : ℕ) :
    letI nodes := range (node_nodes (node_bank_rule 𝐬))
    if what = 0 then rss nodes (fun j => onDirs (sourceMisfit fit c j)) ≤ node_misfit fit what else
      ∑ j ∈ nodes, ‖onDirs (nodeAmplitude 𝐬 c (bankNode 𝐬 j))‖ = node_misfit fit what := by
  have B := h.isBank
  --> B : IsBank 𝐬
  have alive := h.alive
  --> alive : c % 2 ≤ node_order (node_list 𝐬) (c / 2)
  unfold node_misfit
  rw [h.mode]
  extract_lets bank i m rule first nodes degrees count coeff wave own pulse seen square
  --> bank i m rule first nodes degrees count : ℕ;  coeff : ℕ → ℕ → ℕ → ℕ → ℝ;  wave : ℕ → ℕ → ℕ → ℝ
  --> own : ℕ → ℝ;  pulse : ℕ → ℕ → ℕ → ℝ;  seen square : ℕ → ℝ
  --> ⊢ if what = 0 then … ≤ if what = 0 then √(if m = 0 then square 0 else max (square 0) (square 1)) else ∑ j ∈ range nodes, √(own j) else … = if what = 0 then √(if m = 0 then square 0 else max (square 0) (square 1)) else ∑ j ∈ range nodes, √(own j)
  have waves (j l p) (hp : p < 2) : wave j l p = reIm p (nodeWave 𝐬 (c / 2) (bankNode 𝐬 j) l) := by
    refine (sum_congr rfl fun n hn => ?_).trans (map_sum ..).symm
    --> n : ℕ;  hn : n ∈ range (node_kept bank i (node_comb (first + j) % node_panels) l)
    --> ⊢ node_profile (node_profile_row (node_comb (first + j)) (first + j - node_start 0 (node_comb (first + j))) l + n) * coeff (node_comb (first + j) % node_panels) l n p = (reIm p) (node_profile (node_profile_row (node_comb (bankNode 𝐬 j)) (bankNode 𝐬 j - node_start 0 (node_comb (bankNode 𝐬 j))) l + n) • (Complex.I ^ l * bankCoeff 𝐬 (c / 2) (node_comb (bankNode 𝐬 j) % node_panels) l n))
    simp only [coeff, mem_range.1 hn, ite_true, map_smul, sharp_quarter_eq]
    --> ⊢ … * (Complex.I ^ (l + 3 * p) * { re := node_coeff (node_list bank) i … l n 0, im := node_coeff (node_list bank) i (node_comb (first + j) % node_panels) l n 1 }).re = … • (reIm p) …
    refine congrArg _ ?_
    --> ⊢ (Complex.I ^ (l + 3 * p) * { re := node_coeff (node_list bank) i (node_comb (first + j) % node_panels) l n 0, im := node_coeff (node_list bank) i (node_comb (first + j) % node_panels) l n 1 }).re = (reIm p) (Complex.I ^ l * bankCoeff 𝐬 (c / 2) (node_comb (bankNode 𝐬 j) % node_panels) l n)
    interval_cases p <;> simp [pow_succ, bankCoeff, bank, i, first, rule, bankNode, add_comm]
  have pulses (s j p) (hp : p < 2) : pulse s j p = reIm p (sourcePulse fit s j) := by
    rw [sourcePulse, reIm_flipped (flips_lt ..) hp, ← node_value_eq]
  have owns (j) : own j = ‖onDirs (nodeAmplitude 𝐬 c (bankNode 𝐬 j))‖ ^ 2 := by
    rw [← inner_self_eq_norm_sq (𝕜 := ℂ), B.inner_amplitude, map_sum]
    --> ⊢ own j = ∑ x ∈ range (node_bank_degrees 𝐬), RCLike.re ((starRingEnd ℂ) (nodeWave 𝐬 (c / 2) (bankNode 𝐬 j) x) * (partialWave (x, orderIndex 𝐬 c)) (nodeAmplitude 𝐬 c (bankNode 𝐬 j)))
    exact sum_congr rfl fun l _ => by
      --> l : ℕ;  x✝ : l ∈ range (node_bank_degrees 𝐬)
      --> ⊢ wave j l 0 ^ 2 + wave j l 1 ^ 2 = RCLike.re ((starRingEnd ℂ) (nodeWave 𝐬 (c / 2) (bankNode 𝐬 j) l) * (partialWave (l, orderIndex 𝐬 c)) (nodeAmplitude 𝐬 c (bankNode 𝐬 j)))
      simp [B.partialWave_amplitude (i := c) (by unfold orderIndex; omega), waves, sq]
  split
  swap
  --> h✝ : ¬what = 0  ⊢ … = ∑ j ∈ range nodes, √(own j)
  · exact sum_congr rfl fun j _ => by rw [owns, Real.sqrt_sq (norm_nonneg _)]
  -- The checker takes the worse of the misfits for the cosine and for the sine.
  --> h✝ : what = 0
  --> ⊢ (rss (range (node_nodes (node_bank_rule 𝐬))) fun j => onDirs (sourceMisfit fit c j)) ≤ √(if m = 0 then square 0 else max (square 0) (square 1))
  refine Real.sqrt_le_sqrt (le_of_eq_of_le (b := square (c % 2)) ?_ ?_)
  swap
  --> ⊢ square (c % 2) ≤ if m = 0 then square 0 else max (square 0) (square 1)
  · change c % 2 ≤ m at alive
    clear_value square m
    rcases c.mod_two_eq_zero_or_one with e | e <;> clear * - e alive <;> grind
  --> ⊢ ∑ i ∈ range (node_nodes (node_bank_rule 𝐬)), ‖(fun j => onDirs (sourceMisfit fit c j)) i‖ ^ 2 = square (c % 2)
  unfold square
  extract_lets place both
  -- Two sources overlap by a function of their distance.
  --> place both : ℕ → ℕ → ℝ
  --> ⊢ … = ∑ j ∈ range nodes, own j + ∑ s ∈ range count, (both s s + 2 * (∑ t ∈ range s, both s t - node_phase (c % 2) (↑m * node_source_phi fit (c % 2) s) * seen s))
  let P (s j) :=
    onDirs (sourcePulse fit s j • monopole (node_number (bankNode 𝐬 j)) (sourcePlace fit (c % 2) s))
  have boths (s t) : both s t = ∑ j ∈ range nodes, ⟪P t j, P s j⟫.re := by
    have distance : ‖sourcePlace fit (c % 2) t - sourcePlace fit (c % 2) s‖ =
        if s = t then 0 else √(∑ axis ∈ range 3, (place s axis - place t axis) ^ 2) := by
      rw [norm_sub_rev]
      --> ⊢ ‖sourcePlace fit (c % 2) s - sourcePlace fit (c % 2) t‖ = …
      split
      --> h✝ : s = t  ⊢ ‖sourcePlace fit (c % 2) s - sourcePlace fit (c % 2) t‖ = 0
      · simp [‹s = t›]
      --> h✝ : ¬s = t
      --> ⊢ ‖sourcePlace fit (c % 2) s - sourcePlace fit (c % 2) t‖ = √(∑ axis ∈ range 3, (place s axis - place t axis) ^ 2)
      · simp [EuclideanSpace.norm_eq, sum_range, sourcePlace_apply, place]
    refine sum_congr rfl fun j _ => ?_
    --> j : ℕ;  x✝ : j ∈ range nodes
    --> ⊢ node_sinc (node_number (first + j) * if s = t then 0 else √(∑ axis ∈ range 3, (place s axis - place t axis) ^ 2)) * (pulse s j 0 * pulse t j 0 + pulse s j 1 * pulse t j 1) = ⟪P t j, P s j⟫.re
    simp only [P, map_smul, inner_smul_left, inner_smul_right, inner_monopole, ← distance]
    --> ⊢ node_sinc (node_number (first + j) * ‖sourcePlace fit (c % 2) t - sourcePlace fit (c % 2) s‖) * … = (sourcePulse fit s j * ((starRingEnd ℂ) (sourcePulse fit t j) * ↑(Real.sinc (node_number (bankNode 𝐬 j) * ‖sourcePlace fit (c % 2) t - sourcePlace fit (c % 2) s‖)))).re
    simp [pulses, show node_sinc = Real.sinc from rfl, first, rule, bank]
    --> ⊢ Real.sinc (node_number (node_first_node (node_bank_rule 𝐬) + j) * …) * ((sourcePulse fit s j).re * (sourcePulse fit t j).re + (sourcePulse fit s j).im * (sourcePulse fit t j).im) = (sourcePulse fit s j).re * ((sourcePulse fit t j).re * Real.sinc …) + (sourcePulse fit s j).im * ((sourcePulse fit t j).im * Real.sinc (node_number (bankNode 𝐬 j) * ‖sourcePlace fit (c % 2) t - sourcePlace fit (c % 2) s‖))
    ring
  -- The function meets a source by Rayleigh's formula.
  have seens (s) (hs : s ∈ range count) :
      node_phase (c % 2) (m * node_source_phi fit (c % 2) s) * seen s =
        ∑ j ∈ range nodes, ⟪onDirs (nodeAmplitude 𝐬 c (bankNode 𝐬 j)), P s j⟫.re := by
    simp only [seen, P, B.inner_amplitude, mul_sum, Complex.re_sum]
    refine sum_comm.trans (sum_congr rfl fun j hj => sum_congr rfl fun l _ => ?_)
    --> j : ℕ;  hj : j ∈ range nodes;  l : ℕ;  x✝ : l ∈ range (node_bank_degrees 𝐬)
    --> ⊢ … * (node_harmonic m l (node_source_theta fit s) * (node_rayleigh (node_source_radius fit s) (first + j) l * (wave j l 0 * pulse s j 0 + wave j l 1 * pulse s j 1))) = ((starRingEnd ℂ) (nodeWave 𝐬 (c / 2) (bankNode 𝐬 j) l) * (partialWave (l, orderIndex 𝐬 c)) (sourcePulse fit s j • monopole (node_number (bankNode 𝐬 j)) (sourcePlace fit (c % 2) s))).re
    simp only [map_smul, ← sourceWaves.eq_1, sourcePlace, sourceWaves_polar, orderIndex_eq,
      node_rayleigh, rayleigh, first, rule, bank, m, i,
      Math.up_bessel_eq
        (mul_pos (h.checks.number_pos B.rule (mem_range.1 hj)) (h.radius_mem s (mem_range.1 hs)).1)]
    simp [waves, pulses]
    ring
  simp +contextual only [sourceMisfit, map_sub, map_sum, norm_sub_sum_sq, owns, boths, seens]
  simp only [sum_comm (t := range nodes), ← sum_sub_distrib, mul_sum, ← sum_add_distrib]
  rfl

variable (low : bank < node_receivers)
  (same : node_bank_rule (node_fit_bank fit) = node_bank_rule bank) (hb : b < node_bank_bands bank)
include low same hb

omit hb in
/-- A whole group of bands receives little of the misfit. -/
theorem isFaint (hn : n ≤ node_bank_bands bank) (hb : b < n) (g : RigidMotion) :
    IsFaint (node_list bank) n b (unfitted bank fit c g) (node_norm bank b * node_misfit fit 0) :=
  ((h.checks.isReceiver low).isFaint hn hb _).mono <| mul_le_mul_of_nonneg_left
    ((rss_congr fun _ _ => norm_transportWaves _).trans_le (same ▸ h.misfit_spec 0))
    (Real.sqrt_nonneg _)

/-- **The overlaps of a band with the moved function** are nearly its responses to the moved
sources, plus what it receives of the misfit. -/
theorem rss_overlap_sub_le {V W : ℕ → Orbital} {g : RigidMotion} (hV : Lists bank V)
    (hW : Lists 𝐬 W) (hg : ‖g 0‖ ≤ node_reach) :
    rss (band b) (fun i => ⟪V i, transport g (W c)⟫ -
        (unfitted bank fit c g i + ∑ s ∈ range (node_sources fit),
          response bank (sourcePulse fit s) (g (sourcePlace fit (c % 2) s)) i)) ≤
      node_gap bank b 𝐬 (node_fit_band fit) + node_rounding bank b * node_misfit fit 1 := by
  have B := h.checks.isReceiver low
  --> B : IsBank bank
  refine rss_triangle
    (B.le_gap h.checks.toCombChecks h.isBank same low h.sends hg hV hW hb h.band_lt h.mem) ?_
  --> ⊢ (rss (band b) fun i => ∑ j ∈ range (node_nodes (node_bank_rule bank)), ⟪onDirs (nodeAmplitude bank i (node_first_node (node_bank_rule bank) + j)), onDirs ((transportWaves (node_number (node_first_node (node_bank_rule bank) + j)) g) (nodeAmplitude 𝐬 c (node_first_node (node_bank_rule bank) + j)))⟫ - …) ≤ …
  rw [← show _ = _ from h.misfit_spec 1, mul_sum]
  --> ⊢ … ≤ ∑ i ∈ range (node_nodes (node_bank_rule 𝐬)), node_rounding bank b * ‖onDirs (nodeAmplitude 𝐬 c (bankNode 𝐬 i))‖
  simp only [unfitted, response, sum_comm (s := range (node_sources fit)), ← sum_add_distrib,
    ← sum_sub_distrib, sourceMisfit, bankNode, same]
  refine rss_sum_le fun j hj => ?_
  --> j : ℕ;  hj : j ∈ range (node_nodes (node_bank_rule bank))  ⊢ (long)
  rw [← norm_transportWaves (q := node_number (bankNode bank j)) (g := g)]
  refine le_of_eq_of_le (congrArg _ (funext fun i => congrArg _ ?_))
    (B.le_rounding low hb (mem_range.1 hj) h.checks.toCombChecks h.checks.toFrameChecks _)
  -- A motion takes the sources along.
  --> i : ℕ  ⊢ (long)
  simp only [receive, map_sub, map_sum, map_smul, transportWaves_monopole, sourceWaves,
    mul_sub, mul_sum, sum_sub_distrib, sum_comm (s := range (node_sources fit)), smul_eq_mul,
    mul_left_comm (sourcePulse ..), sub_add_cancel]

end IsFit

end Jellium.Sharp.HigherOrder

end

end Jellium.Upper.Sharp.HigherOrder.Fit

section Jellium.Upper.Sharp.HigherOrder.Place

/-!
# Where one dipole sees a point of the other

A change of frame is three rotations in the planes of the coordinates, each of which is one product
of complex words. Rotations keep distances, so their errors just add up. We do this only for the
origin and the axes, and then each point needs one product with a matrix.

These are the proofs for the first part of `Places.py`. The main statement is `IsChange.hasLanes`.
-/

open Real Finset Numerics Jellium.Math Jellium.Kick Jellium.Dipoles Jellium.Sharp.LeadingOrder

noncomputable section

namespace Jellium.Sharp.HigherOrder

/-- The point `32 w` of the level plane or the prime meridian, lifted off it by `32 t`. -/
def fromPlane (level : Bool) (w : ℂ) (t : ℝ) : Space :=
  (32 : ℝ) • if level then !₂[w.re, w.im, t] else !₂[w.im, t, w.re]

/-- A rotation in the level plane or in that of the prime meridian. -/
def planeRotation (level : Bool) (θ : ℝ) : Space ≃ₗᵢ[ℝ] Space :=
  if level then polarRotation 0 θ else polarRotation θ 0

/-- The point whose coordinates have these lanes. -/
def lanePoint (a : ℕ → ℕ) : Space :=
  letI x i : ℝ := a i / 2 ^ 29 - 4;
  fromPlane true ⟨x 0, x 1⟩ (x 2)

/-- The point at 32 on axis `k`, or else the origin. -/
abbrev landmark (k : ℕ) : Space := lanePoint fun i => if i = k then 0xA0000000 else 0x80000000

/-- The lanes for the image of a point with these depths, from the columns of a change of frame. -/
abbrev transform (column : ℕ → ℕ → ℕ) (x y z i : ℕ) : ℕ :=
  node_moved (column 0 i) (column 1 i) (column 2 i) (column 3 i) x y z

/-- The point `p` is within 32 of the origin, and its coordinates are `x`, `y` and `z` below 32, in
units of `2⁻²⁴`. -/
def HasDepths (p : Space) (x y z : ℕ) : Prop :=
  ‖p‖ ≤ 32 ∧ ∀ i, |(![x, y, z] i : ℕ) - 0x1000000 * (32 - p i)| ≤ 0.51

/-- The coordinates of `p` are nearly `a i / 2²⁴ - 128`. -/
def HasLanes (p : Space) (a : ℕ → ℕ) : Prop := ‖p‖ ≤ 80 ∧ ‖p - lanePoint a‖ ≤ 81 / 2 ^ 24

/-- The five words describe the change of frame `g`. It tilts by `α`, turns by `ψ`, shifts by `32 s`
sideways and `32 z` upwards, and tilts by `β`. The numbers are the words' errors, in units of
`2⁻³²`. -/
def IsChange (tilt turned shift rise back : ℕ) (g : RigidMotion) : Prop :=
  ∃ (α ψ β z : ℝ) (s : ℂ), Disc tilt 38 (cis α) ∧ Disc turned 30 (cis ψ) ∧
    Disc shift 64 s ∧ Disc rise 24 z ∧ Disc back 46 (cis β) ∧
    ∀ p, g p = planeRotation false β (polarRotation α ψ p + fromPlane true s z)

variable {k : Bool} {a b c e f w x y : ℕ} {z u : ℂ} {s t θ δ : ℝ} {p : Space}

theorem cis_eq (θ : ℝ) : cis θ = ⟨cos θ, sin θ⟩ :=
  Complex.ext (Complex.exp_ofReal_mul_I_re θ) (Complex.exp_ofReal_mul_I_im θ)

theorem fromPlane_add : fromPlane k z s + fromPlane k u t = fromPlane k (z + u) (s + t) := by
  cases k <;> ext i <;> fin_cases i <;> simp [fromPlane, mul_add]

theorem fromPlane_sub : fromPlane k z s - fromPlane k u t = fromPlane k (z - u) (s - t) := by
  simp [sub_eq_iff_eq_add, fromPlane_add]

@[simp] theorem fromPlane_zero : fromPlane k 0 0 = 0 := by
  simpa using (@fromPlane_sub k 0 0 0 0).symm

theorem onAxis_eq_fromPlane : onAxis t = fromPlane false (t / 32 : ℝ) 0 := by
  ext i; /-> i : Fin 3  ⊢ (onAxis t).ofLp i = (fromPlane false (↑(t / 32)) 0).ofLp i -/ fin_cases i <;> simp [onAxis, fromPlane, mul_div_cancel₀]

theorem norm_fromPlane (k : Bool) (z : ℂ) (t : ℝ) :
    32 * ‖z‖ ≤ ‖fromPlane k z t‖ ∧
    32 * |t| ≤ ‖fromPlane k z t‖ ∧ ‖fromPlane k z t‖ ≤ 32 * (‖z‖ + |t|) := by
  have : ‖fromPlane k z t‖ ^ 2 = 1024 * (‖z‖ ^ 2 + |t| ^ 2) := by
    cases k <;> simp [EuclideanSpace.real_norm_sq_eq, Fin.sum_univ_three, fromPlane,
      Complex.sq_norm, Complex.normSq_apply] <;> ring
  and_intros <;> exact le_of_sq_le_sq (by nlinarith [norm_nonneg z, abs_nonneg t]) (by positivity)

theorem planeRotation_fromPlane :
    planeRotation k θ (fromPlane k z t) = fromPlane k (cis θ * z) t := by
  cases k <;> ext i <;> fin_cases i <;>
    simp [planeRotation, fromPlane, polarRotation_apply, polarRotationFun, cis_eq, add_comm]

theorem exists_fromPlane (k : Bool) (p : Space) : ∃ z t, p = fromPlane k z t := by
  cases k <;> [use ⟨p 2 / 32, p 0 / 32⟩, p 1 / 32; use ⟨p 0 / 32, p 1 / 32⟩, p 2 / 32] <;>
    ext i <;> fin_cases i <;> simp [fromPlane, mul_div_cancel₀]

@[simp] theorem planeRotation_planeRotation_neg :
    planeRotation k θ (planeRotation k (-θ) p) = p := by
  obtain ⟨z, t, rfl⟩ := exists_fromPlane k p
  --> z : ℂ;  t : ℝ  ⊢ (planeRotation k θ) ((planeRotation k (-θ)) (fromPlane k z t)) = fromPlane k z t
  simp [planeRotation_fromPlane, ← mul_assoc, ← cis_add]

theorem polarRotation_eq_planeRotation (θ φ : ℝ) (p : Space) :
    polarRotation θ φ p = planeRotation true φ (planeRotation false θ p) := by
  simp [planeRotation, polarRotation_apply, polarRotationFun]

theorem centre_twin (ha : a < 2 ^ 32) (hb : b < 2 ^ 32) :
    centre (synth_twin a b) = ⟨a / 2 ^ 29 - 4, b / 2 ^ 29 - 4⟩ := by
  simp only [centre, synth_twin, lanes_eq ha hb]

/-- A rotation adds its own error, in proportion to the length `t` that it turns. -/
theorem disc_rotate (hw : Disc w e (cis θ)) (hx : Disc x f z) (hc : Disc c a u) (size : ‖z‖ ≤ t)
    (inside : ‖cis θ * z + u‖ ≤ 3) (le : e * (t + f / 2 ^ 32) + f + a + 6 ≤ b := by norm_num) :
    Disc (light_mul w x c) b (cis θ * z + u) := by
  refine ⟨(rounds_mul w x c (.inr (by linarith))).trans ?_⟩
  --> ⊢ ‖cis θ * z + u - (centre w * centre x + centre c)‖ + 0.73 / 2 ^ 29 ≤ ↑b / 2 ^ 32
  grw [show cis θ * z + u - _ =
        (cis θ - centre w) * centre x + cis θ * (z - centre x) + (u - centre c) by ring,
    norm_add₃_le, norm_mul, norm_mul, norm_cis, hw.le, norm_le_insert z (centre x), size, hx.le,
    hc.le]
  --> ⊢ ↑e / 2 ^ 32 * (t + ↑f / 2 ^ 32) + 1 * (↑f / 2 ^ 32) + ↑a / 2 ^ 32 + 0.73 / 2 ^ 29 ≤ ↑b / 2 ^ 32
  linarith

theorem lanePoint_apply (a : ℕ → ℕ) (i : Fin 3) : lanePoint a i = a i / 2 ^ 24 - 128 := by
  fin_cases i <;> simp [lanePoint, fromPlane] <;> ring

theorem norm_le_of_axes (h : ∀ i, |p i| ≤ δ) : ‖p‖ ≤ 2 * δ := by
  refine le_of_sq_le_sq ?_ (by linarith [(abs_nonneg _).trans (h 0)])
  --> ⊢ ‖p‖ ^ 2 ≤ (2 * δ) ^ 2
  simp only [EuclideanSpace.norm_sq_eq, Fin.sum_univ_three, norm_eq_abs]
  --> ⊢ |p.ofLp 0| ^ 2 + |p.ofLp 1| ^ 2 + |p.ofLp 2| ^ 2 ≤ (2 * δ) ^ 2
  grw [h, h, h]
  --> ⊢ δ ^ 2 + δ ^ 2 + δ ^ 2 ≤ (2 * δ) ^ 2
  linarith [sq_nonneg δ]

theorem near_depth (h : |t| ≤ 32) : |node_depth t - 0x1000000 * (32 - t)| ≤ 0.51 :=
  abs_round_sub_le (by grind) (by grind)

theorem hasDepths_onAxis (h : |t| ≤ 32) :
    HasDepths (onAxis t) 0x20000000 0x20000000 (node_depth t) :=
  ⟨by rwa [norm_onAxis], fun
    | 0 | 1 => by norm_num [onAxis]
    | 2 => by simpa [onAxis] using near_depth h⟩

/-- One rotation of the computation. -/
theorem near_planeRotation (k : Bool) (b : ℕ) (hp : ‖p - fromPlane k (centre x) t‖ ≤ δ / 2 ^ 24)
    (hw : Disc w e (cis θ)) (hc : Disc c f u) (before : ‖p‖ ≤ 48)
    (after : ‖planeRotation k θ p + fromPlane k u 0‖ ≤ 48)
    (small : δ ≤ 99 ∧ (e * 1.51 + f + 6 : ℝ) ≤ b := by push_cast; constructor <;> linarith) :
    ‖planeRotation k θ p + fromPlane k u 0 - fromPlane k (centre (light_mul w x c)) t‖ ≤
      (δ + b / 8) / 2 ^ 24 := by
  have size {p z} (near : ‖p - fromPlane k z t‖ ≤ δ / 2 ^ 24) (le : ‖p‖ ≤ 48) : ‖z‖ ≤ 1.51 := by
    linarith [norm_le_insert p (fromPlane k z t), (norm_fromPlane k z t).1, small.1]
  have moved : ‖planeRotation k θ p + fromPlane k u 0 - fromPlane k (cis θ * centre x + u) t‖ ≤
      δ / 2 ^ 24 := by
    rwa [← add_zero t, ← fromPlane_add, add_sub_add_right_eq_sub, ← planeRotation_fromPlane,
      ← map_sub, norm_map]
  have disc := disc_rotate (b := b) hw (.self x) hc (size hp before)
    (by linarith [size moved after]) (by simpa using small.2)
  --> disc : Disc (light_mul w x c) b (cis θ * centre x + u)
  grw [norm_sub_le_norm_sub_add_norm_sub _ (fromPlane k (cis θ * centre x + u) t), moved,
    fromPlane_sub, (norm_fromPlane ..).2.2, disc.le, sub_self, abs_zero]
  --> ⊢ δ / 2 ^ 24 + 32 * (↑b / 2 ^ 32 + 0) ≤ (δ + ↑b / 8) / 2 ^ 24
  linarith

variable {tilt turned shift rise back : ℕ} {α ψ β : ℝ} {g : RigidMotion}

/-- The error of column `k` of a change of frame. Only the last column is shifted, and there we take
`c = 1`. -/
theorem near_column (hα : Disc tilt 38 (cis α)) (hψ : Disc turned 30 (cis ψ))
    (hβ : Disc back 46 (cis β)) (k c : ℕ) (hc : (c : ℝ) ≤ 1)
    (hu : Disc (if k < 3 then light_zero else shift) (64 * c) u)
    (ht : Disc (if k < 3 then light_zero else rise) (24 * c) t)
    (size : ‖landmark k‖ + ‖fromPlane true u t‖ ≤ 48) :
    ‖planeRotation false β (polarRotation α ψ (landmark k) + fromPlane true u t) -
        lanePoint (node_column tilt turned shift rise back k)‖ ≤
      (24 + 11 * c) / 2 ^ 24 := by
  let unit i := if i = k then 0xA0000000 else 0x80000000
  have lt (i) : unit i < 2 ^ 32 := by grind
  have h :
      ‖landmark k - fromPlane false (centre (synth_twin (unit 2) (unit 0))) (unit 1 / 2 ^ 29 - 4)‖ ≤
        0 / 2 ^ 24 := by
    rw [centre_twin (lt _) (lt _), zero_div, norm_le_zero_iff, sub_eq_zero]; /-> ⊢ landmark k = fromPlane false { re := ↑(unit 2) / 2 ^ 29 - 4, im := ↑(unit 0) / 2 ^ 29 - 4 } (↑(unit 1) / 2 ^ 29 - 4) -/ rfl
  generalize landmark k = p at *
  -- Between the steps we change planes, by exchanging lanes.
  --> p : Space;  size : ‖p‖ + ‖fromPlane true u t‖ ≤ 48
  --> h : ‖p - fromPlane false (centre (synth_twin (unit 2) (unit 0))) (↑(unit 1) / 2 ^ 29 - 4)‖ ≤ 0 / 2 ^ 24
  --> ⊢ ‖(planeRotation false β) ((polarRotation α ψ) p + fromPlane true u t) - …‖ ≤ (24 + 11 * ↑c) / 2 ^ 24
  have lower (x) : fromPlane false (centre x) (unit 1 / 2 ^ 29 - 4) =
      fromPlane true (centre (synth_twin (light_im x) (unit 1))) (centre x).re := by
    rw [centre_twin (lanes_lt x).2 (lt _)]; /-> ⊢ … = fromPlane true { re := ↑(light_im x) / 2 ^ 29 - 4, im := ↑(unit 1) / 2 ^ 29 - 4 } (centre x).re -/ rfl
  have raise (x y) : fromPlane true (centre y) (centre x).re =
      fromPlane false (centre (synth_twin (light_re x) (light_re y))) (centre y).im := by
    rw [centre_twin (lanes_lt x).1 (lanes_lt y).1]; /-> ⊢ … = fromPlane false { re := ↑(light_re x) / 2 ^ 29 - 4, im := ↑(light_re y) / 2 ^ 29 - 4 } (centre y).im -/ rfl
  have lanes (x y) : fromPlane false (centre x) (centre y).im =
      lanePoint fun i => if i = 0 then light_im x else if i = 1 then light_im y else light_re x :=
    rfl
  -- No point on the way is further than 48 from the origin.
  have two :
      planeRotation true ψ (planeRotation false α p + fromPlane false t 0) + fromPlane true u 0 =
        polarRotation α ψ p + fromPlane true u t := by
    simp [show fromPlane false t 0 = fromPlane true 0 t from rfl, planeRotation_fromPlane,
      add_assoc, fromPlane_add, polarRotation_eq_planeRotation]
  have first : ‖planeRotation false α p + fromPlane false t 0‖ ≤ 48 := by
    grw [norm_add_le, (norm_fromPlane ..).2.2, ← size, ← (norm_fromPlane ..).2.1]
    --> ⊢ ‖(planeRotation false α) p‖ + 32 * (‖↑t‖ + |0|) ≤ ‖p‖ + 32 * |t|
    simp
  have second : ‖polarRotation α ψ p + fromPlane true u t‖ ≤ 48 := by
    grw [norm_add_le, norm_map, size]
  replace h := near_planeRotation false (64 + 24 * c) h hα ht
    (le_of_add_le_of_nonneg_left size (norm_nonneg _)) first
  --> h : ‖(planeRotation false α) p + fromPlane false (↑t) 0 - fromPlane false (centre (light_mul tilt (synth_twin (unit 2) (unit 0)) (if k < 3 then light_zero else rise))) (↑(unit 1) / 2 ^ 29 - 4)‖ ≤ (0 + ↑(64 + 24 * c) / 8) / 2 ^ 24
  replace h := near_planeRotation true (52 + 64 * c) (lower _ ▸ h) hψ hu first (two ▸ second)
  --> h : ‖(planeRotation true ψ) ((planeRotation false α) p + fromPlane false (↑t) 0) + fromPlane true u 0 - fromPlane true (centre (light_mul turned (synth_twin (light_im …) (unit 1)) (if k < 3 then light_zero else shift))) (centre (light_mul tilt (synth_twin (unit 2) (unit 0)) (if k < 3 then light_zero else rise))).re‖ ≤ (0 + ↑(64 + 24 * c) / 8 + ↑(52 + 64 * c) / 8) / 2 ^ 24
  rw [two, raise] at h
  --> h : ‖(polarRotation α ψ) p + fromPlane true u t - fromPlane false (centre (synth_twin (light_re …) (light_re (light_mul turned (synth_twin (light_im …) (unit 1)) (if k < 3 then light_zero else shift))))) (centre (light_mul turned (synth_twin (light_im (light_mul tilt (synth_twin (unit 2) (unit 0)) (if k < 3 then light_zero else rise))) (unit 1)) (if k < 3 then light_zero else shift))).im‖ ≤ …
  replace h := near_planeRotation false 76 h hβ .zero second (by simpa [-map_add])
  --> h : ‖(planeRotation false β) ((polarRotation α ψ) p + fromPlane true u t) + fromPlane false 0 0 - fromPlane false (centre (light_mul back … light_zero)) …‖ ≤ (0 + ↑(64 + 24 * c) / 8 + ↑(52 + 64 * c) / 8 + ↑76 / 8) / 2 ^ 24
  rw [fromPlane_zero, add_zero, lanes] at h
  --> h : ‖… - lanePoint fun i => if i = 0 then light_im … else if i = 1 then light_im … else light_re (light_mul back (synth_twin (light_re (light_mul tilt (synth_twin (unit 2) (unit 0)) (if k < 3 then light_zero else rise))) (light_re (light_mul turned (synth_twin (light_im (light_mul tilt (synth_twin (unit 2) (unit 0)) (if k < 3 then light_zero else rise))) (unit 1)) (if k < 3 then light_zero else shift)))) light_zero)‖ ≤ …
  exact h.trans (by push_cast; /-> ⊢ (0 + (64 + 24 * ↑c) / 8 + (52 + 64 * ↑c) / 8 + 76 / 8) / 2 ^ 24 ≤ (24 + 11 * ↑c) / 2 ^ 24 -/ linarith)

/-- **The lanes of a moved point.** -/
theorem IsChange.hasLanes (h : IsChange tilt turned shift rise back g) (reach : ‖g 0‖ ≤ 48)
    (hp : HasDepths p a b c) :
    HasLanes (g p) (transform (node_column tilt turned shift rise back) a b c) := by
  obtain ⟨size, hp⟩ := hp
  --> size : ‖p‖ ≤ 32
  --> hp : ∀ (i : Fin (Nat.succ 0).succ.succ), |↑(![a, b, c] i) - 16777216 * (32 - p.ofLp i)| ≤ 0.51
  obtain ⟨α, ψ, β, t, u, hα, hψ, hu, ht, hβ, hg⟩ := h
  --> α ψ β t : ℝ;  u : ℂ;  hα : Disc tilt 38 (cis α);  hψ : Disc turned 30 (cis ψ);  hu : Disc shift 64 u
  --> ht : Disc rise 24 ↑t;  hβ : Disc back 46 (cis β)
  --> hg : ∀ (p : Space), g p = (planeRotation false β) ((polarRotation α ψ) p + fromPlane true u t)
  rw [hg, norm_map, map_zero, zero_add] at reach
  --> reach : ‖fromPlane true u t‖ ≤ 48
  have far : ‖g p‖ ≤ 80 := by grw [hg, norm_map, norm_add_le, norm_map, size, reach]; /-> ⊢ 32 + 48 ≤ 80 -/ norm_num
  have mark (k) (i : Fin 3) : landmark k i = if i.1 = k then 32 else 0 := by
    rw [lanePoint_apply]; /-> ⊢ ↑(if ↑i = k then 2684354560 else 2147483648) / 2 ^ 24 - 128 = if ↑i = k then 32 else 0 -/ split <;> norm_num
  have zero : landmark 3 = 0 := by ext i; /-> i : Fin 3  ⊢ (landmark 3).ofLp i = WithLp.ofLp 0 i -/ simp [mark, i.2.ne]
  have origin := near_column hα hψ hβ 3 1 (by simp) hu ht (by simpa [zero])
  --> origin : ‖(planeRotation false β) ((polarRotation α ψ) (landmark 3) + fromPlane true u t) - lanePoint (node_column tilt turned shift rise back 3)‖ ≤ (24 + 11 * ↑1) / 2 ^ 24
  have axes (k : Fin 3) := near_column (shift := shift) (rise := rise) (u := 0) (t := 0) hα hψ hβ
    k 0 (by simp) (by simpa using .zero) (by simpa using .zero)
    (by norm_num [EuclideanSpace.norm_eq, mark, Fin.val_inj])
  --> axes : ∀ (k : Fin 3), ‖(planeRotation false β) ((polarRotation α ψ) (landmark ↑k) + fromPlane true 0 0) - lanePoint (node_column tilt turned shift rise back ↑k)‖ ≤ (24 + 11 * ↑0) / 2 ^ 24
  generalize node_column tilt turned shift rise back = column at origin axes
  -- The stored point is a combination of the landmarks.
  --> column : ℕ → ℕ → ℕ;  origin : ‖… - lanePoint (column 3)‖ ≤ (24 + 11 * ↑1) / 2 ^ 24
  --> axes : ∀ (k : Fin 3), ‖… - lanePoint (column ↑k)‖ ≤ (24 + 11 * ↑0) / 2 ^ 24
  --> ⊢ HasLanes (g p) (transform column a b c)
  let q i : ℝ := 1 - (![a, b, c] i : ℕ) / 2 ^ 29
  have stored : ‖p - ∑ k, q k • landmark k‖ ≤ 2 * (0.51 / 2 ^ 24) := norm_le_of_axes fun i => by
    --> i : Fin 3  ⊢ |(p - ∑ k, q k • landmark ↑k).ofLp i| ≤ 0.51 / 2 ^ 24
    suffices |p i - q i * 32| ≤ 0.51 / 2 ^ 24 by simpa [mark, Fin.val_inj]
    clear * - hp
    grind [hp i]
  have small : ∑ k, ‖q k‖ ≤ 1.75 := by
    have := pow_le_pow_left₀ (norm_nonneg _) ((norm_le_insert ..).trans (add_le_add size stored)) 2
    --> this : ‖∑ k, q k • landmark ↑k‖ ^ 2 ≤ (32 + 2 * (0.51 / 2 ^ 24)) ^ 2
    norm_num [EuclideanSpace.real_norm_sq_eq, mark, Fin.val_inj, mul_pow, ← sum_mul] at this
    --> this : (∑ i, q i ^ 2) * 1024 ≤ 720575943117321013801 / 703687441776640000
    exact le_of_sq_le_sq (sq_sum_le_card_mul_sum_sq.trans (by simp; linarith)) (by norm_num)
  let Q := lanePoint (column 3) + ∑ k, q k • lanePoint (column k)
  have near : ‖g p - Q‖ ≤ 79 / 2 ^ 24 := by
    rw [← (polarRotation α ψ).norm_map, ← (planeRotation false β).norm_map] at stored
    --> stored : ‖(planeRotation false β) ((polarRotation α ψ) (p - ∑ k, q k • landmark ↑k))‖ ≤ 2 * (0.51 / 2 ^ 24)
    refine le_of_eq_of_le (congrArg _ ?_) ((norm_add_le_of_le (norm_add_le_of_le stored origin)
      (norm_sum_le_of_le univ fun k _ => (norm_smul (q k) _).trans_le
        (mul_le_mul_of_nonneg_left (axes k) (norm_nonneg _)))).trans ?_)
    --> ⊢ g p - Q = (planeRotation false β) ((polarRotation α ψ) (p - ∑ k, q k • landmark ↑k)) + ((planeRotation false β) ((polarRotation α ψ) (landmark 3) + fromPlane true u t) - lanePoint (column 3)) + ∑ b, q b • ((planeRotation false β) ((polarRotation α ψ) (landmark ↑b) + fromPlane true 0 0) - lanePoint (column ↑b))
    · simp only [hg, Q, zero, fromPlane_zero, map_add, map_sub, map_smul, map_zero,
        Fin.sum_univ_three]
      module
    --> ⊢ 2 * (0.51 / 2 ^ 24) + (24 + 11 * ↑1) / 2 ^ 24 + ∑ b, ‖q b‖ * ((24 + 11 * ↑0) / 2 ^ 24) ≤ 79 / 2 ^ 24
    · grw [← sum_mul, small]; /-> ⊢ 2 * (0.51 / 2 ^ 24) + (24 + 11 * ↑1) / 2 ^ 24 + 1.75 * ((24 + 11 * ↑0) / 2 ^ 24) ≤ 79 / 2 ^ 24 -/ norm_num
  -- Its image is rounded down.
  refine ⟨far, (norm_sub_le_norm_sub_add_norm_sub ..).trans
    ((add_le_add near (norm_le_of_axes (δ := 1 / 2 ^ 24) fun i => ?_)).trans (by norm_num))⟩
  --> i : Fin 3  ⊢ |(Q - lanePoint (transform column a b c)).ofLp i| ≤ 1 / 2 ^ 24
  have low := neg_le_of_abs_le
    ((PiLp.norm_apply_le Q i).trans ((norm_le_insert ..).trans (add_le_add far near)))
  --> low : -(80 + 79 / 2 ^ 24) ≤ Q.ofLp i
  obtain ⟨lo, hi⟩ : letI n : ℝ := transform column a b c i; _ * n ≤ _ ∧ _ < _ * (n + 1) :=
    Sea.div_bounds _ (by simp)
  simp only [Q, q, Fin.sum_univ_three, PiLp.add_apply, PiLp.sub_apply, PiLp.smul_apply, smul_eq_mul,
    lanePoint_apply, Matrix.cons_val, Fin.val_zero, Fin.val_one, Fin.val_two] at low ⊢
  --> low : -(80 + 79 / 2 ^ 24) ≤ ↑(column 3 ↑i) / 2 ^ 24 - 128 + ((1 - ↑a / 2 ^ 29) * (↑(column 0 ↑i) / 2 ^ 24 - 128) + (1 - ↑b / 2 ^ 29) * (↑(column 1 ↑i) / 2 ^ 24 - 128) + (1 - ↑c / 2 ^ 29) * (↑(column 2 ↑i) / 2 ^ 24 - 128))
  --> ⊢ |↑(column 3 ↑i) / 2 ^ 24 - 128 + ((1 - ↑a / 2 ^ 29) * (↑(column 0 ↑i) / 2 ^ 24 - 128) + (1 - ↑b / 2 ^ 29) * (↑(column 1 ↑i) / 2 ^ 24 - 128) + (1 - ↑c / 2 ^ 29) * (↑(column 2 ↑i) / 2 ^ 24 - 128)) - (↑(transform column a b c ↑i) / 2 ^ 24 - 128)| ≤ 1 / 2 ^ 24
  push_cast [Sea.cast_tsub] at lo hi
  --> lo : 536870912 * ↑(transform column a b c ↑i) ≤ max (536870912 * (↑(column 0 ↑i) + ↑(column 1 ↑i) + ↑(column 2 ↑i) + ↑(column 3 ↑i)) + 2147483648 * (↑a + ↑b + ↑c) - (3458764513820540928 + ↑(column 0 ↑i) * ↑a + ↑(column 1 ↑i) * ↑b + ↑(column 2 ↑i) * ↑c)) 0
  --> hi : max (536870912 * (↑(column 0 ↑i) + ↑(column 1 ↑i) + ↑(column 2 ↑i) + ↑(column 3 ↑i)) + 2147483648 * (↑a + ↑b + ↑c) - (3458764513820540928 + ↑(column 0 ↑i) * ↑a + ↑(column 1 ↑i) * ↑b + ↑(column 2 ↑i) * ↑c)) 0 < 536870912 * (↑(transform column a b c ↑i) + 1)
  rw [max_eq_left (by linarith)] at lo hi
  --> lo : 536870912 * ↑(transform column a b c ↑i) ≤ 536870912 * (↑(column 0 ↑i) + ↑(column 1 ↑i) + ↑(column 2 ↑i) + ↑(column 3 ↑i)) + 2147483648 * (↑a + ↑b + ↑c) - (3458764513820540928 + ↑(column 0 ↑i) * ↑a + ↑(column 1 ↑i) * ↑b + ↑(column 2 ↑i) * ↑c)
  --> hi : 536870912 * (↑(column 0 ↑i) + ↑(column 1 ↑i) + ↑(column 2 ↑i) + ↑(column 3 ↑i)) + 2147483648 * (↑a + ↑b + ↑c) - (3458764513820540928 + ↑(column 0 ↑i) * ↑a + ↑(column 1 ↑i) * ↑b + ↑(column 2 ↑i) * ↑c) < 536870912 * (↑(transform column a b c ↑i) + 1)
  exact abs_le.2 ⟨by linarith, by linarith⟩

end Jellium.Sharp.HigherOrder

end

end Jellium.Upper.Sharp.HigherOrder.Place

section Jellium.Upper.Sharp.HigherOrder.Polar

/-!
# Polar coordinates in fixed point

We turn a point back by one of `2 ^ 15` directions with integer coordinates, which is exact, and
take the tangent for the arc that remains. Doing so twice gives polar coordinates in space.

A full turn is `2³²`, and lengths have the unit `2⁻²⁴`. A *bearing* packs an azimuth with a distance
from the axis, and a *phasor* packs a cosine with a sine (`Places.py`). The main statements are
`PolarChecks.space` and `isBearing`.
-/

open Real Numerics Jellium.Math Jellium.Kick Jellium.Dipoles Jellium.Sharp.LeadingOrder
open Jellium.Sharp.Synth (bits)
open scoped ComplexConjugate

noncomputable section

namespace Jellium.Sharp.HigherOrder

/-- The point with these polar coordinates, in fixed point. -/
def polar (r θ φ : ℕ) : Space := polarRotation (node_angle θ) (node_angle φ) (onAxis (r / 2 ^ 24))

/-- Almost, `z` has the modulus `f 0` and the argument `f 1`. -/
def IsPolar (z : ℂ) (f : ℕ → ℕ) : Prop := ‖z - cis (node_angle (f 1)) * f 0‖ ≤ 1 + 5e-9 * ‖z‖

/-- The complex number that a phasor stands for. -/
def phasorValue (x : ℕ) : ℂ := letI part e : ℝ := 2 - sea_half x e / 2 ^ 30; ⟨part 0, part 1⟩

/-- The checker's `exp (i m φ)`, for the azimuth `φ` of a bearing. We need no table if `m` is 0. -/
def phasor (bearing m : ℕ) : ℂ := if m = 0 then 1 else phasorValue (node_phasor (m * bearing))

/-- The bearing holds the azimuth `φ`. -/
def IsBearing (bearing : ℕ) (φ : ℝ) : Prop :=
  ∀ m : ℕ, ‖cis (m * φ) - phasor bearing m‖ ≤ (1609 * m + 1570) / 2 ^ 32

/-- The assertion of `Places.py`. -/
structure PolarChecks : Prop where
  directions : ∀ i < 0x8001, 0 < node_modulus i ∧ node_argument i ≤ 0x40000000 ∧
    √((cos (node_angle (node_argument i)) - 0x10000 * (0x8000 - i) / node_modulus i) ^ 2 +
      (sin (node_angle (node_argument i)) - 0x10000 * i / node_modulus i) ^ 2) ≤ 1e-9

variable {a b e : ℕ} {p : Space}

theorem cis_angle_add (a b : ℕ) :
    cis (node_angle (a + b)) = cis (node_angle a) * cis (node_angle b) := by
  simp [← cis_add, node_angle, mul_add, add_div]

theorem cis_angle_mod (h : a % 2 ^ 32 = b % 2 ^ 32) : cis (node_angle a) = cis (node_angle b) := by
  have half : Function.Antiperiodic (fun n => cis (node_angle n)) 0x80000000 := fun n => by
    --> n : ℕ  ⊢ (fun n => cis (node_angle n)) (n + 2147483648) = -(fun n => cis (node_angle n)) n
    simp only [cis_angle_add]; /-> ⊢ cis (node_angle n) * cis (node_angle 2147483648) = -cis (node_angle n) -/ simp [node_angle, cis]
  rw [← half.periodic_two_mul.map_mod_nat, ← half.periodic_two_mul.map_mod_nat b]
  --> ⊢ cis (node_angle (a % (2 * 2147483648))) = cis (node_angle (b % (2 * 2147483648)))
  congr 2

/-- The image of a point through the origin. -/
theorem neg_polar {θ : ℕ} (le : θ ≤ 2 ^ 31) (r φ : ℕ) :
    -polar r θ φ = polar r (0x80000000 - θ) (φ + 0x80000000) := by
  have angles : node_angle (0x80000000 - θ) = π - node_angle θ ∧
      node_angle (φ + 0x80000000) = node_angle φ + π := by
    constructor <;> push_cast [node_angle, Nat.cast_sub (show θ ≤ 0x80000000 from le)] <;> ring
  ext i
  --> i : Fin 3  ⊢ (-polar r θ φ).ofLp i = (polar r (2147483648 - θ) (φ + 2147483648)).ofLp i
  fin_cases i <;> simp [polar, angles, polarRotation_apply, polarRotationFun, onAxis]

/-- An arc of the unit circle stays near its tangent. -/
theorem norm_cis_sub_tangent_le (t : ℝ) : ‖cis t - 1 - t * Complex.I‖ ≤ t ^ 2 / 2 := …  -- left out, as it's proved elsewhere

/-- The angle of a point near the real axis is nearly the ratio of its coordinates. The long
constant is `2³¹ / π`. -/
theorem near_arc (flat : 16383 * b ≤ a) :
    ‖(⟨a, b⟩ : ℂ) - cis (node_angle (683565276 * b / a)) * a‖ ≤ 3.5e-9 * a := by
  have floor := Nat.abs_sub_floor_le (a := ((683565276 * b : ℕ) / a : ℝ)) (by positivity)
  --> floor : |↑(683565276 * b) / ↑a - ↑⌊↑(683565276 * b) / ↑a⌋₊| ≤ 1
  rw [Nat.floor_div_eq_div, Nat.cast_mul, mul_div_assoc, Nat.cast_ofNat] at floor
  --> floor : |683565276 * (↑b / ↑a) - ↑(683565276 * b / a)| ≤ 1
  have e : (b / a * a : ℝ) = b := div_mul_cancel_of_imp (by norm_cast; /-> ⊢ a = 0 → b = 0 -/ omega)
  have small : |(b / a : ℝ)| ≤ 1 / 16383 := (abs_of_nonneg (by positivity)).trans_le
    (div_le_of_le_mul₀ a.cast_nonneg (by simp) (by rify at flat; /-> flat : 16383 * ↑b ≤ ↑a  ⊢ ↑b ≤ 1 / 16383 * ↑a -/ linarith))
  generalize 683565276 * b / a = q, (b / a : ℝ) = t at *
  --> q : ℕ;  t : ℝ;  floor : |683565276 * t - ↑q| ≤ 1;  e : t * ↑a = ↑b;  small : |t| ≤ 1 / 16383
  --> ⊢ ‖{ re := ↑a, im := ↑b } - cis (node_angle q) * ↑a‖ ≤ 35e-10 * ↑a
  have arc : |t - node_angle q| ≤ 1e-6 * (1 / 16383) + 1.47e-9 * 1 := by
    rw [show t - node_angle q =
        (1 - 683565276 / 2 ^ 31 * π) * t + π / 2 ^ 31 * (683565276 * t - q) by
      rw [node_angle]; /-> ⊢ t - π * ↑q / 2147483648 = (1 - 683565276 / 2 ^ 31 * π) * t + π / 2 ^ 31 * (683565276 * t - ↑q) -/ ring]
    --> ⊢ |(1 - 683565276 / 2 ^ 31 * π) * t + π / 2 ^ 31 * (683565276 * t - ↑q)| ≤ 1e-6 * (1 / 16383) + 147e-11 * 1
    refine (abs_add_le ..).trans
        (add_le_add (Sea.abs_mul_le ?_ small) (Sea.abs_mul_le ?_ floor)) <;>
      refine abs_le.2 ⟨?_, ?_⟩ <;> linarith [pi_gt_d6, pi_lt_d6]
  grw [← e, show (⟨a, t * a⟩ : ℂ) - cis (node_angle q) * a =
        (cis t - cis (node_angle q) - (cis t - 1 - t * Complex.I)) * a by
      push_cast [Complex.mk_eq_add_mul_I]; /-> ⊢ ↑a + ↑t * ↑a * Complex.I - cis (node_angle q) * ↑a = … -/ ring,
    norm_mul, norm_sub_le, norm_cis_sub_cis_le, norm_cis_sub_tangent_le, arc, ← sq_abs, small,
    Complex.norm_natCast]
  --> ⊢ (1e-6 * (1 / 16383) + 147e-11 * 1 + (1 / 16383) ^ 2 / 2) * ↑a ≤ 35e-10 * ↑a
  gcongr
  --> ⊢ 1e-6 * (1 / 16383) + 147e-11 * 1 + (1 / 16383) ^ 2 / 2 ≤ 35e-10
  norm_num

theorem gap_eq_bits (x : ℕ) :
    light_gap x 0x80000000 = if x < 0x80000000 then -bits x else bits x := by
  rw [light_gap, bits]
  --> ⊢ ↑(if x < 2147483648 then 2147483648 - x else x - 2147483648) = if x < 2147483648 then -(↑x - 2 ^ 31) else ↑x - 2 ^ 31
  split <;> rw [Nat.cast_sub (by omega)] <;> norm_num

namespace PolarChecks

variable (H : PolarChecks)
include H

/-- In the first quadrant, one division finds a direction within `2 ^ -14` of the point's. -/
theorem quadrant (a b : ℕ) :
    node_quadrant 1 a b ≤ 0x80000000 ∧ IsPolar ⟨a, b⟩ (node_quadrant · a b) := by
  have split := (0x8000 * b).div_add_mod (a + b)
  --> split : (a + b) * (32768 * b / (a + b)) + 32768 * b % (a + b) = 32768 * b
  have le : 0x8000 * b / (a + b) ≤ 0x8000 := Nat.div_le_of_le_mul (by omega)
  have rest : 0x8000 * b % (a + b) ≤ a + b := by
    rcases (a + b).eq_zero_or_pos with _ | pos <;> [omega; exact (Nat.mod_lt _ pos).le]
  simp only [IsPolar, node_quadrant, one_ne_zero, ↓reduceIte]
  generalize 0x8000 * b / (a + b) = i, 0x8000 * b % (a + b) = y at *
  --> i y : ℕ;  split : (a + b) * i + y = 32768 * b;  le : i ≤ 32768;  rest : y ≤ a + b
  --> ⊢ node_argument i + 683565276 * y / (a * (32768 - i) + b * i) ≤ 2147483648 ∧ ‖{ re := ↑a, im := ↑b } - cis (node_angle (node_argument i + 683565276 * y / (a * (32768 - i) + b * i))) * ↑(65536 * (a * (32768 - i) + b * i) / node_modulus i)‖ ≤ 1 + 5e-9 * ‖{ re := ↑a, im := ↑b }‖
  generalize along : a * (0x8000 - i) + b * i = x
  --> x : ℕ;  along : a * (32768 - i) + b * i = x
  --> ⊢ node_argument i + 683565276 * y / x ≤ 2147483648 ∧ ‖{ re := ↑a, im := ↑b } - cis (node_angle (node_argument i + 683565276 * y / x)) * ↑(65536 * x / node_modulus i)‖ ≤ 1 + 5e-9 * ‖{ re := ↑a, im := ↑b }‖
  obtain ⟨-, acute, near⟩ := H.directions i (by omega)
  --> acute : node_argument i ≤ 1073741824
  --> near : √((cos (node_angle (node_argument i)) - 65536 * (32768 - ↑i) / ↑(node_modulus i)) ^ 2 + (sin (node_angle (node_argument i)) - 65536 * ↑i / ↑(node_modulus i)) ^ 2) ≤ 1e-9
  rify [le] at split along rest
  --> split : (↑a + ↑b) * ↑i + ↑y = 32768 * ↑b;  along : ↑a * (32768 - ↑i) + ↑b * ↑i = ↑x
  --> rest : ↑y ≤ ↑a + ↑b
  have flat : 16383 * y ≤ x := by
    rify
    --> ⊢ 16383 * ↑y ≤ ↑x
    linarith [congr($split * (2 * i - 0x8000)),
      show (0 : ℝ) ≤ (a + b) * (i - 0x4000) ^ 2 + y * i by positivity]
  refine ⟨add_le_add acute (Nat.div_le_of_le_mul (n := 0x40000000) (by omega)), ?_⟩
  -- The direction is `c w`, and turns our point into `c (x + y I)`.
  --> ⊢ ‖{ re := ↑a, im := ↑b } - cis (node_angle (node_argument i + 683565276 * y / x)) * ↑(65536 * x / node_modulus i)‖ ≤ 1 + 5e-9 * ‖{ re := ↑a, im := ↑b }‖
  let c : ℝ := 0x10000 / node_modulus i
  let u := cis (node_angle (node_argument i))
  have turned : ‖conj u * ⟨a, b⟩ - c * ⟨x, y⟩‖ ≤ 1e-9 * ‖(⟨a, b⟩ : ℂ)‖ := by
    rw [show (⟨x, y⟩ : ℂ) = conj ⟨0x8000 - i, i⟩ * ⟨a, b⟩ by
        apply Complex.ext <;> simp <;> linarith,
      ← mul_assoc, ← sub_mul, ← Complex.conj_ofReal, ← map_mul, ← map_sub, norm_mul,
      Complex.norm_conj, Complex.ofReal_mul']
    --> ⊢ ‖u - { re := c * { re := 32768 - ↑i, im := ↑i }.re, im := c * { re := 32768 - ↑i, im := ↑i }.im }‖ * ‖{ re := ↑a, im := ↑b }‖ ≤ 1e-9 * ‖{ re := ↑a, im := ↑b }‖
    gcongr
    --> ⊢ ‖u - { re := c * { re := 32768 - ↑i, im := ↑i }.re, im := c * { re := 32768 - ↑i, im := ↑i }.im }‖ ≤ 1e-9
    simpa only [Complex.norm_eq_sqrt_sq_add_sq, u, cis_eq, Complex.sub_re, Complex.sub_im, c,
      div_mul_eq_mul_div] using near
  have size := (Complex.re_le_norm _).trans ((norm_le_insert ..).trans (add_le_add le_rfl turned))
  --> size : (↑c * { re := ↑x, im := ↑y }).re ≤ ‖(starRingEnd ℂ) u * { re := ↑a, im := ↑b }‖ + 1e-9 * ‖{ re := ↑a, im := ↑b }‖
  rw [Complex.re_ofReal_mul, norm_mul, Complex.norm_conj, norm_cis] at size
  --> size : c * { re := ↑x, im := ↑y }.re ≤ 1 * ‖{ re := ↑a, im := ↑b }‖ + 1e-9 * ‖{ re := ↑a, im := ↑b }‖
  have floor : ‖c * x - (0x10000 * x / node_modulus i : ℕ)‖ ≤ 1 := by
    simpa only [← Nat.floor_div_eq_div (K := ℝ), Nat.cast_mul, mul_div_right_comm] using!
      Nat.abs_sub_floor_le (a := c * x) (by positivity)
  have arc := near_arc flat
  --> arc : ‖{ re := ↑x, im := ↑y } - cis (node_angle (683565276 * y / x)) * ↑x‖ ≤ 35e-10 * ↑x
  generalize 0x10000 * x / node_modulus i = r, 683565276 * y / x = q at floor arc
  --> r q : ℕ;  floor : ‖c * ↑x - ↑r‖ ≤ 1
  --> arc : ‖{ re := ↑x, im := ↑y } - cis (node_angle q) * ↑x‖ ≤ 35e-10 * ↑x
  --> ⊢ ‖{ re := ↑a, im := ↑b } - cis (node_angle (node_argument i + q)) * ↑r‖ ≤ 1 + 5e-9 * ‖{ re := ↑a, im := ↑b }‖
  have unit : u * conj u = 1 := by simp [Complex.mul_conj', u]
  grw [cis_angle_add, show ⟨a, b⟩ - u * cis (node_angle q) * r =
        u * (conj u * ⟨a, b⟩ - c * ⟨x, y⟩ +
          c * (⟨x, y⟩ - cis (node_angle q) * x) + cis (node_angle q) * (c * x - r : ℝ)) by
      push_cast; /-> ⊢ … = u * (… + cis (node_angle q) * (↑c * ↑x - ↑r)) -/ linear_combination -(⟨a, b⟩ : ℂ) * unit,
    norm_mul, norm_add₃_le, turned, norm_mul, arc, norm_mul, norm_cis, norm_cis,
    Complex.norm_of_nonneg (by positivity), Complex.norm_real, floor]
  --> ⊢ 1 * (1e-9 * ‖{ re := ↑a, im := ↑b }‖ + c * (35e-10 * ↑x) + 1 * 1) ≤ 1 + 5e-9 * ‖{ re := ↑a, im := ↑b }‖
  linarith [norm_nonneg (⟨a, b⟩ : ℂ)]

/-- Polar coordinates in the upper half plane, by a reflection into the first quadrant. -/
theorem upper (x b : ℕ) :
    node_upper 1 x b ≤ 0x80000000 ∧ IsPolar ⟨bits x, b⟩ (node_upper · x b) := by
  obtain ⟨le, near⟩ := H.quadrant (light_gap x 0x80000000) b
  --> le : node_quadrant 1 (light_gap x 2147483648) b ≤ 2147483648
  --> near : IsPolar { re := ↑(light_gap x 2147483648), im := ↑b } fun x_1 => node_quadrant x_1 (light_gap x 2147483648) b
  have e := gap_eq_bits x
  --> e : ↑(light_gap x 2147483648) = if x < 2147483648 then -bits x else bits x
  simp only [IsPolar, node_upper, zero_ne_one, false_and, true_and, ite_false] at near ⊢
  --> near : ‖… - cis (node_angle (node_quadrant 1 (light_gap x 2147483648) b)) * ↑(node_quadrant 0 (light_gap x 2147483648) b)‖ ≤ 1 + 5e-9 * ‖{ re := ↑(light_gap x 2147483648), im := ↑b }‖
  --> ⊢ (if x < 2147483648 then 2147483648 - node_quadrant 1 (light_gap x 2147483648) b else node_quadrant 1 (light_gap x 2147483648) b) ≤ 2147483648 ∧ ‖{ re := bits x, im := ↑b } - cis (node_angle (if x < 2147483648 then 2147483648 - node_quadrant 1 (light_gap x 2147483648) b else node_quadrant 1 (light_gap x 2147483648) b)) * ↑(node_quadrant 0 (light_gap x 2147483648) b)‖ ≤ 1 + 5e-9 * ‖{ re := bits x, im := ↑b }‖
  split_ifs at e ⊢ <;> refine ⟨by omega, ?_⟩ <;> rw [e] at near
  swap; /-> near : ‖{ re := bits x, im := ↑b } - …‖ ≤ 1 + 5e-9 * ‖{ re := bits x, im := ↑b }‖;  h✝ : ¬x < 2147483648;  e : ↑(light_gap x 2147483648) = bits x  ⊢ ‖{ re := bits x, im := ↑b } - cis (node_angle (node_quadrant 1 (light_gap x 2147483648) b)) * …‖ ≤ … -/ exact near
  --> near : ‖{ re := -bits x, im := ↑b } - …‖ ≤ 1 + 5e-9 * ‖{ re := -bits x, im := ↑b }‖
  --> h✝ : x < 2147483648;  e : ↑(light_gap x 2147483648) = -bits x
  --> ⊢ ‖{ re := bits x, im := ↑b } - cis (node_angle (2147483648 - …)) * …‖ ≤ …
  simpa [Complex.norm_eq_sqrt_sq_add_sq, cis_eq, node_angle, le, mul_sub, sub_div, ← neg_add',
    -neg_add_rev] using near

/-- Polar coordinates in the whole plane. -/
theorem plane (x y : ℕ) : IsPolar ⟨bits x, bits y⟩ (node_polar · x y) := by
  obtain ⟨le, near⟩ := H.upper x (light_gap y 0x80000000)
  --> le : node_upper 1 x (light_gap y 2147483648) ≤ 2147483648
  --> near : IsPolar { re := bits x, im := ↑(light_gap y 2147483648) } fun x_1 => node_upper x_1 x (light_gap y 2147483648)
  have e := gap_eq_bits y
  --> e : ↑(light_gap y 2147483648) = if y < 2147483648 then -bits y else bits y
  simp only [IsPolar, node_polar, zero_ne_one, false_and, true_and, ite_false] at near ⊢
  --> near : ‖… - cis (node_angle (node_upper 1 x (light_gap y 2147483648))) * ↑(node_upper 0 x (light_gap y 2147483648))‖ ≤ 1 + 5e-9 * ‖{ re := bits x, im := ↑(light_gap y 2147483648) }‖
  --> ⊢ ‖{ re := bits x, im := bits y } - cis (node_angle (if y < 2147483648 then 4294967296 - node_upper 1 x (light_gap y 2147483648) else node_upper 1 x (light_gap y 2147483648))) * ↑(node_upper 0 x (light_gap y 2147483648))‖ ≤ 1 + 5e-9 * ‖{ re := bits x, im := bits y }‖
  split_ifs at e ⊢ <;> rw [e] at near
  swap; /-> near : ‖{ re := bits x, im := bits y } - …‖ ≤ 1 + 5e-9 * ‖{ re := bits x, im := bits y }‖;  h✝ : ¬y < 2147483648;  e : ↑(light_gap y 2147483648) = bits y  ⊢ ‖{ re := bits x, im := bits y } - cis (node_angle (node_upper 1 x (light_gap y 2147483648))) * …‖ ≤ … -/ exact near
  --> near : ‖{ re := bits x, im := -bits y } - …‖ ≤ 1 + 5e-9 * ‖{ re := bits x, im := -bits y }‖
  --> h✝ : y < 2147483648;  e : ↑(light_gap y 2147483648) = -bits y
  --> ⊢ ‖{ re := bits x, im := bits y } - cis (node_angle (4294967296 - …)) * …‖ ≤ …
  simpa [Complex.norm_eq_sqrt_sq_add_sq, cis_eq, node_angle, le.trans, mul_sub, sub_div, ← neg_add',
    -neg_add_rev, show π * 0x100000000 / 0x80000000 = 2 * π by ring] using near

/-- **The polar coordinates of a moved point.** -/
theorem space {a : ℕ → ℕ} (h : HasLanes p a) :
    letI level k := node_polar k (a 0) (a 1); letI meridian k := node_upper k (a 2) (level 0)
    ‖p - polar (meridian 0) (meridian 1) (level 1)‖ ≤ 6e-6 := by
  have step (k) {p z t f} {δ : ℝ} (hf : IsPolar z f) (size : ‖p‖ ≤ 80) (small : δ ≤ 99)
      (near : ‖p - fromPlane k (z / (2 ^ 29 : ℝ)) t‖ ≤ δ / 2 ^ 24) :
      ‖planeRotation k (-node_angle (f 1)) p - fromPlane k (f 0 / (2 ^ 29 : ℝ)) t‖ ≤
        (δ + 8) / 2 ^ 24 := by
    have short := (norm_fromPlane ..).1.trans ((norm_le_insert ..).trans (add_le_add size near))
    --> short : 32 * ‖z / ↑(2 ^ 29)‖ ≤ 80 + δ / 2 ^ 24
    grw [← (planeRotation k (node_angle (f 1))).norm_map, map_sub, planeRotation_planeRotation_neg,
      planeRotation_fromPlane,
      norm_sub_le_norm_sub_add_norm_sub _ (fromPlane k (z / (2 ^ 29 : ℝ)) t), near, fromPlane_sub,
      (norm_fromPlane ..).2.2, ← mul_div_assoc, ← sub_div, norm_div, show ‖z - _‖ ≤ _ from hf]
    --> ⊢ δ / 2 ^ 24 + 32 * ((1 + 5e-9 * ‖z‖) / ‖↑(2 ^ 29)‖ + |t - t|) ≤ (δ + 8) / 2 ^ 24
    norm_num at short ⊢
    --> short : 32 * (‖z‖ / 536870912) ≤ 80 + δ / 16777216
    --> ⊢ δ / 16777216 + 32 * ((1 + 1 / 200000000 * ‖z‖) / 536870912) ≤ (δ + 8) / 16777216
    linarith
  have level := step true (t := bits (a 2) / 2 ^ 29) (δ := 81) (H.plane (a 0) (a 1)) h.1
    (by norm_num) (by convert h.2; /-> ⊢ fromPlane true ({ re := bits (a 0), im := bits (a 1) } / ↑(2 ^ 29)) (bits (a 2) / 2 ^ 29) = lanePoint a -/ norm_num only [Complex.div_ofReal, lanePoint, bits, sub_div])
  --> level : ‖(planeRotation true (-node_angle (node_polar 1 (a 0) (a 1)))) p - fromPlane true (↑(node_polar 0 (a 0) (a 1)) / ↑(2 ^ 29)) (bits (a 2) / 2 ^ 29)‖ ≤ (81 + 8) / 2 ^ 24
  have meridian := step false (t := 0) (δ := 81 + 8) (H.upper (a 2) (node_polar 0 (a 0) (a 1))).2
    (((planeRotation true (-node_angle (node_polar 1 (a 0) (a 1)))).norm_map p).trans_le h.1)
    (by norm_num) (by simpa only [Complex.div_ofReal, Complex.natCast_im, zero_div] using! level)
  --> meridian : ‖(planeRotation false (-node_angle (node_upper 1 (a 2) (node_polar 0 (a 0) (a 1))))) ((planeRotation true (-node_angle (node_polar 1 (a 0) (a 1)))) p) - fromPlane false (↑(node_upper 0 (a 2) (node_polar 0 (a 0) (a 1))) / ↑(2 ^ 29)) 0‖ ≤ (81 + 8 + 8) / 2 ^ 24
  rw [← (polarRotation _ _).norm_map, map_sub, polarRotation_eq_planeRotation,
    planeRotation_planeRotation_neg, planeRotation_planeRotation_neg] at meridian
  --> meridian : ‖p - (polarRotation (node_angle …) (node_angle (node_polar 1 (a 0) (a 1)))) (fromPlane false … 0)‖ ≤ (81 + 8 + 8) / 2 ^ 24
  rw [polar, onAxis_eq_fromPlane, div_div, show (2 ^ 24 * 32 : ℝ) = 2 ^ 29 by norm_num,
    Complex.ofReal_div]
  --> ⊢ ‖p - (polarRotation (node_angle …) (node_angle …)) (fromPlane false (↑↑((fun k => node_upper k (a 2) ((fun k => node_polar k (a 0) (a 1)) 0)) 0) / ↑(2 ^ 29)) 0)‖ ≤ 6e-6
  exact meridian.trans (by norm_num)

end PolarChecks

theorem bearing_div (image x y : ℕ) : node_bearing image x y / 0x800000 = node_polar 0 x y := by
  unfold node_bearing; /-> ⊢ ((node_polar 1 x y + if image = 0 then 256 else 2147483904) / 512 % 8388608 + 8388608 * node_polar 0 x y) / 8388608 = node_polar 0 x y -/ omega

theorem reIm_phasorValue (he : e < 2) : reIm e (phasorValue a) = 2 - sea_half a e / 2 ^ 30 := by
  interval_cases e <;> rfl

/-- The lanes of a spoke leave room for a weight of nine bits. -/
theorem near_spoke (i : ℕ) (he : e < 2) :
    letI x := sea_half (node_spoke i) e
    x ≤ 0x600000 ∧ |x - 0x200000 * (2 - node_phase e (node_angle (0x40000 * i)))| ≤ 0.51 := by
  let t e := 0x200000 * (2 - node_phase e (node_angle (0x40000 * i)))
  have lane (e) : light_round (t e) ≤ 0x600000 ∧ |light_round (t e) - t e| ≤ 0.51 := by
    obtain ⟨lo, hi⟩ : node_phase e (node_angle (0x40000 * i)) ∈ Set.Icc (-1) 1 :=
      iteInduction (fun _ => cos_mem_Icc _) fun _ => sin_mem_Icc _
    have near := abs_round_sub_le (t := t e) (by linarith) (by linarith)
    --> near : |↑(light_round (t e)) - t e| ≤ 0.51
    exact ⟨Nat.le_of_lt_succ (by rify; linarith [le_of_abs_le near]), near⟩
  rw [show sea_half (node_spoke i) e = _ from
    half_twin (A := (light_round <| t ·)) ((lane 0).1.trans_lt (by simp)) e, Nat.mod_eq_of_lt he]
  --> ⊢ light_round (t e) ≤ 6291456 ∧ |↑(light_round (t e)) - …| ≤ 0.51
  exact lane e

/-- **A phasor** lies on the chord between two spokes. -/
theorem near_phasor (a : ℕ) :
    (∀ e < 2, sea_half (node_phasor a) e < 2 ^ 32) ∧
    ‖cis (node_angle (512 * a)) - phasorValue (node_phasor a)‖ ≤ 1570 / 2 ^ 32 := by
  have le := (a.mod_lt (y := 512) (by simp)).le
  --> le : a % 512 ≤ 512
  rw [cis_angle_mod (b := 0x40000 * (a / 512 % 0x4000) + 512 * (a % 512)) (by omega), node_phasor]
  --> ⊢ (∀ e < 2, sea_half ((512 - a % 512) * node_spoke (a / 512 % 16384) + a % 512 * node_spoke (a / 512 % 16384 + 1)) e < 2 ^ 32) ∧ ‖cis (node_angle (262144 * (a / 512 % 16384) + 512 * (a % 512))) - phasorValue ((512 - a % 512) * node_spoke (a / 512 % 16384) + a % 512 * node_spoke (a / 512 % 16384 + 1))‖ ≤ 1570 / 2 ^ 32
  generalize a / 512 % 0x4000 = i, a % 512 = t at le
  --> i t : ℕ;  le : t ≤ 512
  --> ⊢ (∀ e < 2, sea_half ((512 - t) * node_spoke i + t * node_spoke (i + 1)) e < 2 ^ 32) ∧ ‖cis (node_angle (262144 * i + 512 * t)) - phasorValue ((512 - t) * node_spoke i + t * node_spoke (i + 1))‖ ≤ 1570 / 2 ^ 32
  have room (e) (he : e < 2) :
      (512 - t) * sea_half (node_spoke i) e + t * sea_half (node_spoke (i + 1)) e < 2 ^ 32 := by
    grw [(near_spoke _ he).1, (near_spoke _ he).1]
    --> ⊢ (512 - t) * 6291456 + t * 6291456 < 2 ^ 32
    omega
  have mean := @half_sum 2 (if · = 0 then 512 - t else t) (node_spoke <| i + ·)
  --> mean : ∑ i_1 ∈ Finset.range 2, (if i_1 = 0 then 512 - t else t) * sea_half (node_spoke (i + i_1)) 0 < 2 ^ 32 → ∀ (e : ℕ), sea_half (∑ i_1 ∈ Finset.range 2, (if i_1 = 0 then 512 - t else t) * node_spoke (i + i_1)) e = ∑ i_1 ∈ Finset.range 2, (if i_1 = 0 then 512 - t else t) * sea_half (node_spoke (i + i_1)) e
  simp only [Finset.sum_range_succ, Finset.sum_range_zero, one_ne_zero, ↓reduceIte, zero_add,
    add_zero, room 0 two_pos, true_imp_iff] at mean
  --> mean : ∀ (e : ℕ), sea_half ((512 - t) * node_spoke i + t * node_spoke (i + 1)) e = (512 - t) * sea_half (node_spoke i) e + t * sea_half (node_spoke (i + 1)) e
  have share : (t / 512 : ℝ) ∈ Set.Icc 0 1 := ⟨by positivity, by rify at le; /-> le : ↑t ≤ 512  ⊢ ↑t / 512 ≤ 1 -/ linarith⟩
  have slope (s : ℝ) := (hasDerivAt_id' s).ofReal_comp.mul_const Complex.I |>.cexp
  --> slope : ∀ (s : ℝ), HasDerivAt (fun x => Complex.exp (↑x * Complex.I)) (Complex.exp (↑s * Complex.I) * (↑1 * Complex.I)) s
  have bends : Bends cis .univ 1 1 := ⟨_, _, fun s => ⟨slope s, (slope s).mul_const _⟩, by simp⟩
  refine ⟨fun e he => mean e ▸ room e he,
    (norm_sub_le_norm_sub_add_norm_sub ..).trans <|
      (add_le_add (bends.interpolate (x := node_angle (0x40000 * i)) (c := π / 8192) convex_univ
          trivial trivial trivial share (abs_nonpos_iff.2 (by push_cast [node_angle]; /-> ⊢ π * (262144 * ↑i + 512 * ↑t) / 2147483648 - (π * (262144 * ↑i) / 2147483648 + ↑t / 512 * (π / 8192)) = 0 -/ ring)))
        (norm_le_of_lanes (δ := 0.51 / 2 ^ 21) fun e he => ?_)).trans (by grw [pi_lt_d2]; /-> ⊢ 1 * 0 + 1 * (3.15 / 8192) ^ 2 / 8 + 1.42 * (0.51 / 2 ^ 21) ≤ 1570 / 2 ^ 32 -/ norm_num)⟩
  --> e : ℕ;  he : e < 2
  --> ⊢ |(reIm e) ((1 - ↑t / 512) • cis (node_angle (262144 * i)) + (↑t / 512) • cis (node_angle (262144 * i) + π / 8192) - …)| ≤ 0.51 / 2 ^ 21
  obtain ⟨lo, hi⟩ := convex_Icc (𝕜 := ℝ) _ _ (abs_le.1 (near_spoke i he).2)
    (abs_le.1 (near_spoke (i + 1) he).2) (sub_nonneg.2 share.2) share.1 (by simp)
  --> lo : -0.51 ≤ (1 - ↑t / 512) • (↑(sea_half (node_spoke i) e) - 2097152 * (2 - node_phase e (node_angle (262144 * i)))) + (↑t / 512) • (↑(sea_half (node_spoke (i + 1)) e) - 2097152 * (2 - node_phase e (node_angle (262144 * (i + 1)))))
  --> hi : (1 - ↑t / 512) • (↑(sea_half (node_spoke i) e) - 2097152 * (2 - node_phase e (node_angle (262144 * i)))) + (↑t / 512) • (↑(sea_half (node_spoke (i + 1)) e) - 2097152 * (2 - node_phase e (node_angle (262144 * (i + 1))))) ≤ 0.51
  rw [show _ + π / 8192 = node_angle (0x40000 * (i + 1)) by push_cast [node_angle]; /-> ⊢ π * (262144 * ↑i) / 2147483648 + π / 8192 = π * (262144 * (↑i + 1)) / 2147483648 -/ ring]
  --> ⊢ |(reIm e) (… + (↑t / 512) • cis (node_angle (262144 * (i + 1))) - …)| ≤ 0.51 / 2 ^ 21
  push_cast [map_sub, map_add, map_smul, reIm_cis, reIm_phasorValue he, mean, le,
    smul_eq_mul] at lo hi ⊢
  --> lo : -0.51 ≤ (1 - ↑t / 512) * … + ↑t / 512 * …;  hi : (1 - ↑t / 512) * … + ↑t / 512 * … ≤ 0.51
  --> ⊢ |(1 - ↑t / 512) * node_phase e (node_angle (262144 * i)) + ↑t / 512 * node_phase e (node_angle (262144 * (i + 1))) - (2 - ((512 - ↑t) * ↑(sea_half (node_spoke i) e) + ↑t * ↑(sea_half (node_spoke (i + 1)) e)) / 2 ^ 30)| ≤ 0.51 / 2 ^ 21
  exact abs_le.2 ⟨by linarith, by linarith⟩

/-- **A bearing** has lost nine bits of the azimuth. -/
theorem isBearing (image x y : ℕ) :
    IsBearing (node_bearing image x y)
      (node_angle (node_polar 1 x y + if image = 0 then 0 else 0x80000000)) := fun m => by
  --> ⊢ ‖cis (↑m * node_angle (node_polar 1 x y + if image = 0 then 0 else 2147483648)) - phasor (node_bearing image x y) m‖ ≤ (1609 * ↑m + 1570) / 2 ^ 32
  generalize e : node_polar 1 x y + _ = φ
  --> φ : ℕ;  e : (node_polar 1 x y + if image = 0 then 0 else 2147483648) = φ
  --> ⊢ ‖cis (↑m * node_angle φ) - phasor (node_bearing image x y) m‖ ≤ (1609 * ↑m + 1570) / 2 ^ 32
  obtain ⟨a, same, lo, hi⟩ :
      ∃ a, 512 * node_bearing image x y ≡ a [MOD 2 ^ 32] ∧ a ≤ φ + 256 ∧ φ ≤ a + 256 :=
    ⟨(φ + 256) / 512 * 512, by unfold Nat.ModEq node_bearing; /-> ⊢ 512 * ((node_polar 1 x y + if image = 0 then 256 else 2147483904) / 512 % 8388608 + 8388608 * node_polar 0 x y) % 2 ^ 32 = (φ + 256) / 512 * 512 % 2 ^ 32 ∧ (φ + 256) / 512 * 512 ≤ φ + 256 ∧ φ ≤ (φ + 256) / 512 * 512 + 256 -/ split_ifs at e ⊢ <;> omega⟩
  have step : |node_angle φ - node_angle a| ≤ 1609 / 2 ^ 32 := by
    rify at lo hi
    --> lo : ↑a ≤ ↑φ + 256;  hi : ↑φ ≤ ↑a + 256
    push_cast [node_angle, abs_le]
    --> ⊢ -(1609 / 2 ^ 32) ≤ π * ↑φ / 2147483648 - π * ↑a / 2147483648 ∧ π * ↑φ / 2147483648 - π * ↑a / 2147483648 ≤ 1609 / 2 ^ 32
    constructor <;> nlinarith only [lo, hi, pi_pos, pi_lt_d4]
  unfold phasor
  --> ⊢ ‖cis (↑m * node_angle φ) - if m = 0 then 1 else phasorValue (node_phasor (m * node_bearing image x y))‖ ≤ (1609 * ↑m + 1570) / 2 ^ 32
  split
  --> h✝ : m = 0  ⊢ ‖cis (↑m * node_angle φ) - 1‖ ≤ (1609 * ↑m + 1570) / 2 ^ 32
  · norm_num [‹m = 0›]
  --> h✝ : ¬m = 0  ⊢ ‖cis (↑m * node_angle φ) - …‖ ≤ (1609 * ↑m + 1570) / 2 ^ 32
  grw [norm_sub_le_norm_sub_add_norm_sub _ (cis (node_angle (512 * (m * node_bearing image x y)))),
    (near_phasor _).2, mul_left_comm, cis_angle_mod (same.mul_left m), norm_cis_sub_cis_le,
    show node_angle (m * a) = m * node_angle a by push_cast [node_angle]; ring, ← mul_sub, abs_mul,
    step, Nat.abs_cast]
  --> ⊢ ↑m * (1609 / 2 ^ 32) + 1570 / 2 ^ 32 ≤ (1609 * ↑m + 1570) / 2 ^ 32
  linarith

end Jellium.Sharp.HigherOrder

end

end Jellium.Upper.Sharp.HigherOrder.Polar

section Jellium.Upper.Sharp.HigherOrder.Plate

/-!
# Plates

What a receiver gets of a spherical pulse depends on the radius and the polar angle of the source,
apart from a cosine of its azimuth. We tabulate it in two stages: a sum over the wave numbers for
each ring, and then a sum over the degrees for each angle. Here we bound their rounding errors.

`Plates.py` has the formula. The definitions repeat the first tables of `Jobs.py`, whose dot
products are those of `Areas.py`. In the proofs, the plate has the bank `𝐛`, the radial and angular
meshes `𝐫` and `𝐚`, `2 𝐋` degrees and `2 𝐉` wave numbers. The main statement is
`IsPlate.near_exposure`.
-/

open Finset Numerics Jellium.Math Jellium.Sharp.LeadingOrder
open scoped ComplexConjugate

noncomputable section

namespace Jellium.Sharp.HigherOrder

/-! ### The tables of a pair of shells -/

section Tables

variable (pair : ℕ)

/-- The plate that holds place `p` of the pair's part of a shelf. -/
def plateAt (shelf p : ℕ) : ℕ :=
  letI k := 4 + (shelf - 4)
  node_confirm (node_owner k (node_base k pair + 256 * (p / 256))) shelf (node_base shelf pair + p)

/-- The first place of a plate. -/
def plateStart (shelf plate : ℕ) : ℕ := node_start shelf plate - node_base shelf pair

/-- The products of the receivers with the pulse. -/
def plateProduct (p : ℕ) : ℕ :=
  node_product (plateAt pair shelfProducts p)
    (p - plateStart pair shelfProducts (plateAt pair shelfProducts p))

/-- Where a line of products begins. There is one for each receiver, part and degree. -/
def productLine (plate line : ℕ) : ℕ :=
  plateStart pair shelfProducts plate + line * node_plate_twins plate

/-- The excess of each line of products, for Winograd's dot product. -/
def productExcess (p : ℕ) : ℕ :=
  let plate := plateAt pair shelfLines p
  let line := p - plateStart pair shelfLines plate
  if line < 2 * node_plate_modes plate * (2 * node_plate_pairs plate) then
    ∑ n ∈ range (node_plate_twins plate),
      node_excess (plateProduct pair (productLine pair plate line + n))
  else 0

/-- The sums of the products over the wave numbers, for each radius. -/
def plateRing (p : ℕ) : ℕ :=
  let plate := plateAt pair shelfRings p
  let pairs := node_plate_pairs plate
  let twins := node_plate_twins plate
  let x := p - plateStart pair shelfRings plate
  let part := x / pairs % (2 * node_plate_modes plate)
  let lane e :=
    let l := 2 * (x % pairs) + e
    let line := part * (2 * pairs) + l
    let q := node_line (node_plate_mesh plate) (x / pairs / (2 * node_plate_modes plate)) l
    node_dot 0x8000000 0x40000000 twins
      (∑ n ∈ range twins,
        node_area (plateProduct pair (productLine pair plate line + n) + node_twin (q + n)))
      (productExcess pair (plateStart pair shelfLines plate + line))
      (node_line_excess (q + (twins - 1)))
  if node_plate_order plate (part / 2) / 2 ≤ x % pairs then
    node_inside 0x8000000 (lane 0) (lane 1) else 1

/-- Where a line of `plateRing` begins. There is one for each ring, receiver and part. -/
def ringLine (plate line : ℕ) : ℕ :=
  plateStart pair shelfRings plate + line * node_plate_pairs plate

/-- The excess of each line of `plateRing`, without the degrees below the order. -/
def ringExcess (p : ℕ) : ℕ :=
  let plate := plateAt pair shelfLines p
  let line := p - plateStart pair shelfLines plate
  let m := node_plate_order plate (line % (2 * node_plate_modes plate) / 2)
  if line < node_plate_rings plate * (2 * node_plate_modes plate) then
    ∑ n ∈ range (node_plate_pairs plate - m / 2),
      node_excess (plateRing pair (ringLine pair plate line + m / 2 + n))
  else 0

/-- The sums of the rings over the degrees, for each angle. The two lanes are the real and imaginary
parts. -/
def plateCell (p : ℕ) : ℕ :=
  let plate := plateAt pair shelfCells p
  let pairs := node_plate_pairs plate
  let modes := node_plate_modes plate
  let angles := node_plate_angles plate + 4
  let x := p - plateStart pair shelfCells plate
  let m := node_plate_order plate (x % modes)
  let q := node_line (node_view_mesh (node_plate_view plate)) (x / modes % angles) m
  let lane e :=
    let line := x / modes / angles * (2 * modes) + (x % modes * 2 + e)
    node_dot (node_range plate) (node_divisor plate) (pairs - m / 2)
      (∑ n ∈ range (pairs - m / 2), node_area
        (plateRing pair (ringLine pair plate line + m / 2 + n) + node_twin (q + m / 2 + n)))
      (ringExcess pair (plateStart pair shelfLines plate + line))
      (node_line_excess (q + (pairs - 1)))
  node_inside (node_range plate) (lane 0) (lane 1)

/-- How many products, rings and cells are out of range. Unless this is 0, the pair makes no
calls. -/
def spoilt : ℕ :=
  letI zeros shelf (T : ℕ → ℕ) := ∑ p ∈ range (node_span shelf pair), (1 - T p)
  zeros 5 (plateProduct pair) + zeros 6 (plateRing pair) + zeros 7 (plateCell pair)

end Tables

/-- What the checker confirms about the plates. -/
structure PlateChecks : Prop extends FitChecks, PolarChecks where
  plates : ∀ plate < node_plates, node_plate_holds plate = 1

variable {pair b i j k l n e ring angle x : ℕ} {r θ : ℝ}

theorem pos_of_sum {T : ℕ → ℕ} (lt : x < n) (h : ∑ p ∈ range n, (1 - T p) = 0) : 0 < T x :=
  Nat.le_of_sub_eq_zero (sum_eq_zero_iff.1 h _ (mem_range.2 lt))

variable (plate : ℕ)

local notation "𝐛" => node_plate_bank plate
local notation "𝐋" => node_plate_pairs plate
local notation "𝐉" => node_plate_twins plate
local notation "𝐫" => node_plate_mesh plate
local notation "𝐚" => node_view_mesh (node_plate_view plate)

/-- The pulse of the plate at node `j`. -/
def platePulse (j : ℕ) : ℂ := centre (node_pulse (node_plate_pulse plate + j))

/-- The exact product of the pulse with degree `l` of the conjugate receiver `i`, at node `j`. -/
def pulsed (i l j : ℕ) : ℂ := conj (storedWave 𝐛 i l j) * platePulse plate j

/-- The plate's double sum without rounding, but with the factors that we interpolate at the places
`n` and `k` of the two meshes. -/
def exposure (n k i : ℕ) : ℂ :=
  ∑ l ∈ range (2 * 𝐋), blend 𝐚 k l (node_order (node_list 𝐛) i) •
    ∑ j ∈ range (2 * 𝐉), blend 𝐫 n j l • pulsed plate i l j

/-- The cell of receiver `i` at a point of the grid. -/
abbrev cellAt (pair i ring angle : ℕ) : ℕ :=
  plateCell pair (plateStart pair shelfCells plate +
    ((ring * (node_plate_angles plate + 4) + angle) * node_plate_modes plate +
      (i - node_plate_first plate)))

/-- The places `n` and `k` are on the plate, and stand for this radius and this polar angle. -/
structure Locates (n k : ℕ) (r θ : ℝ) : Prop where
  inside : n / 0x20000 + 4 ≤ node_plate_rings plate ∧ k / 0x20000 ≤ node_plate_angles plate
  radius : 2 ^ 17 * (r / node_step 𝐫 + 1 / 2) ∈ Set.Icc (n : ℝ) (n + 1)
  angle : 2 ^ 17 * (θ / node_step 𝐚 + 1 / 2) ∈ Set.Icc (k : ℝ) (k + 1)

/-- The mesh has at least so many points, lines and twins. -/
structure MeshHas (mesh points lines twins : ℕ) : Prop where
  lt : mesh < node_meshes
  points_le : points ≤ node_mesh_points mesh
  lines_le : lines ≤ node_mesh_lines mesh
  twins_le : twins ≤ node_mesh_twins mesh

/-- The plate is among the tables of the pair, and holds band `b`. -/
structure IsPlate (pair b : ℕ) : Prop where
  checks : PlateChecks
  lt : plate < node_plates
  mem : node_first_plate pair ≤ plate ∧ plate < node_first_plate (pair + 1)
  holds : node_plate_low plate ≤ b ∧ b < node_plate_high plate
  receives : 𝐛 < node_receivers
  bands_le : node_plate_high plate ≤ node_bank_bands 𝐛
  degrees_le : 2 * 𝐋 ≤ node_bank_degrees 𝐛
  radial : MeshHas 𝐫 (node_plate_rings plate) (2 * 𝐋) 𝐉
  rule_eq : node_mesh_rule 𝐫 = node_bank_rule 𝐛
  fine : 2 ≤ node_mesh_stencil 𝐫
  angular : MeshHas 𝐚 (node_plate_angles plate + 4) (node_top_order 𝐛 b + 1) 𝐋
  is_angular : ¬node_mesh_rule 𝐚 < node_rules
  angles_lt : node_plate_angles plate + 4 < 512
  sizes : 0 < 𝐉 ∧ 0 < 𝐋
  zoom : 0 < node_plate_zoom plate ∧ node_plate_zoom plate ≤ 2048

variable {plate}

theorem PlateChecks.isPlate (H : PlateChecks) (lt : plate < node_plates)
    (mem : node_first_plate pair ≤ plate ∧ plate < node_first_plate (pair + 1))
    (hb : node_plate_low plate ≤ b ∧ b < node_plate_high plate) : IsPlate plate pair b := by
  have h := of_holds (H.plates _ lt)
  simp only [← and_assoc] at h
  have own := h.2 b hb.2
  --> own : b < node_plate_low plate ∨ node_top_order 𝐛 b < node_mesh_lines 𝐚
  constructor <;> first | exact H | apply MeshHas.mk <;> omega | omega

namespace IsPlate

variable (h : IsPlate plate pair b)
include h

theorem isBank : IsBank 𝐛 := h.checks.isReceiver h.receives

theorem band_lt : b < node_bank_bands 𝐛 := h.holds.2.trans_le h.bands_le

theorem is_radial : node_mesh_rule 𝐫 < node_rules := h.rule_eq ▸ h.isBank.rule

theorem twins_le : 2 * 𝐉 ≤ node_nodes (node_bank_rule 𝐛) := by
  grw [h.radial.twins_le, (h.checks.isMesh h.radial.lt).twins_le h.is_radial, h.rule_eq]

/-- Each place of the plate belongs to the pair, and finds the plate. -/
theorem plateAt_eq (shelf : ℕ) (hx : x < node_size shelf plate)
    (hs : 4 ≤ shelf ∧ shelf < 8 := by decide) :
    letI p := plateStart pair shelf plate + x
    plateAt pair shelf p = plate ∧ p < node_span shelf pair := by
  have lt : plate < node_items shelf := by grind [node_items, h.lt]
  have lo := start_mono shelf h.mem.1
  --> lo : node_start shelf (node_first_plate pair) ≤ node_start shelf plate
  have hi := start_succ lt ▸ start_mono shelf (Nat.add_one_le_of_lt h.mem.2)
  --> hi : node_start shelf plate + node_size shelf plate ≤ node_start shelf (node_first_plate (pair + 1))
  simp only [plateAt, confirm_eq, plateStart, node_span, node_base, show shelf < 9 by omega,
    ite_true, ← add_assoc, Nat.add_sub_cancel' lo]
  --> ⊢ node_owner shelf (node_start shelf plate + x) = plate ∧ node_start shelf plate - node_start shelf (node_first_plate pair) + x < node_start shelf (node_first_plate (pair + 1)) - node_start shelf (node_first_plate pair)
  exact ⟨owner_eq lt hx, by omega⟩

variable (hi : 2 * i ∈ band b)
include hi

local notation "𝐢" => i - node_plate_first plate
local notation "𝐦" => node_order (node_list 𝐛) i

/-- The plate numbers its receivers from 0. -/
theorem index :
    𝐢 < node_plate_modes plate ∧ node_plate_first plate + 𝐢 = i ∧ node_plate_order plate 𝐢 = 𝐦 := by
  have top := h.bands_le.trans h.isBank.bands
  --> top : node_plate_high plate ≤ mode_most_bands
  have lo := h.checks.cuts.mono (h.holds.2.le.trans top) h.holds.1
  --> lo : mode_cut (node_plate_low plate) ≤ mode_cut b
  have up := h.checks.cuts.mono top (Nat.add_one_le_of_lt h.holds.2)
  --> up : mode_cut (b + 1) ≤ mode_cut (node_plate_high plate)
  have role := h.isBank.role_lt h.receives
  --> role : node_list 𝐛 % 9 < 6
  grind [band, node_plate_modes, node_plate_order, node_plate_first, node_order]

theorem order_lt : 𝐦 < node_mesh_lines 𝐚 :=
  lt_of_le_of_lt (by simpa using h.isBank.order_le h.band_lt hi) h.angular.lines_le

theorem inside_cell (hr : ring < node_plate_rings plate)
    (ha : angle < node_plate_angles plate + 4) :
    Inside (node_range plate) (cellAt plate pair i ring angle) := by
  rw [cellAt, plateCell, (h.plateAt_eq 7 (box_lt (box_lt hr ha) (h.index hi).1)).1]
  exact inside_inside (by unfold node_range; /-> ⊢ (0 < if node_plate_stencil plate < 2 then 262144 else 33554432) ∧ (if node_plate_stencil plate < 2 then 262144 else 33554432) ≤ 2 ^ 31 -/ split <;> simp)

variable (sound : spoilt pair = 0) (he : e < 2)
include sound he

-- The units of the products and of the lookups, and part `e` of a product and of a ring.
local notation "𝐮" => (2 ^ 26 * node_plate_zoom plate : ℝ)⁻¹
local notation "𝐯" => (node_beam_gain (node_plate_beam plate) / 2 ^ 32 : ℝ)
local notation "product[" l "," j "]" =>
  𝐮 * twinAt 0 (plateProduct pair) (productLine pair plate ((𝐢 * 2 + e) * (2 * 𝐋) + l)) j
local notation "ring[" r "," l "]" => 16 * 𝐮 *
  twinAt 0 (plateRing pair) (ringLine pair plate (r * (2 * node_plate_modes plate) + (𝐢 * 2 + e))) l

/-- The first stage of a plate multiplies each partial wave of a receiver by the pulse. -/
theorem near_product (hl : l < 2 * 𝐋) (hj : j < 2 * 𝐉) :
    |product[l, j] - reIm e (pulsed plate i l j)| ≤ 𝐮 * 0.51 := by
  have half := Nat.div_lt_of_lt_mul hj
  --> half : j / 2 < 𝐉
  have part := (box_lt (h.index hi).1 he).trans_eq (mul_comm ..)
  --> part : (i - node_plate_first plate) * 2 + e < 2 * node_plate_modes plate
  obtain ⟨own, lt⟩ := h.plateAt_eq 5 (box_lt (box_lt part hl) half)
  --> own : plateAt pair 5 (plateStart pair 5 plate + ((((i - node_plate_first plate) * 2 + e) * (2 * 𝐋) + l) * 𝐉 + j / 2)) = plate
  --> lt : plateStart pair 5 plate + ((((i - node_plate_first plate) * 2 + e) * (2 * 𝐋) + l) * 𝐉 + j / 2) < node_span 5 pair
  have pos := pos_of_sum (T := plateProduct pair) lt (by simp only [spoilt] at sound; /-> sound : ∑ p ∈ range (node_span 5 pair), (1 - plateProduct pair p) + ∑ p ∈ range (node_span 6 pair), (1 - plateRing pair p) + ∑ p ∈ range (node_span 7 pair), (1 - plateCell pair p) = 0  ⊢ ∑ p ∈ range (node_span 5 pair), (1 - plateProduct pair p) = 0 -/ omega)
  --> pos : 0 < plateProduct pair (plateStart pair 5 plate + ((((i - node_plate_first plate) * 2 + e) * (2 * 𝐋) + l) * 𝐉 + j / 2))
  rw [twinAt, productLine, add_assoc, add_zero]
  --> ⊢ |… * (↑(sea_half (plateProduct pair (plateStart pair 5 plate + (… * 𝐉 + j / 2))) j) - 2 ^ 27) - (reIm e) (pulsed plate i l j)| ≤ …
  unfold plateProduct node_product at pos ⊢
  extract_lets _ _ _ _ _ lane at pos ⊢
  --> lane✝ : ℕ → ℕ;  pos : 0 < node_inside 134217728 (lane✝ 0) (lane✝ 1);  lane : ℕ → ℕ
  --> ⊢ |… * (↑(sea_half (node_inside 134217728 (lane 0) (lane 1)) j) - 2 ^ 27) - (reIm e) (pulsed plate i l j)| ≤ …
  obtain ⟨eq, pos⟩ := half_inside (A := lane) pos j
  --> eq : sea_half (node_inside 134217728 (lane 0) (lane 1)) j = lane (j % 2);  pos : 0 < lane (j % 2)
  have round : |_ * (lane (j % 2) - _ : ℝ) - _| ≤ _ := near_lane pos
  --> round : |↑2097152 * (↑(lane (j % 2)) - ↑134217728) - (↑(zoom✝ * node_cross (line✝ % 2) (node_spectrum (row✝ + j✝ + j % 2)) (node_pulse (node_plate_pulse (plateAt pair 5 (plateStart pair 5 plate + ((((i - node_plate_first plate) * 2 + e) * (2 * 𝐋) + l) * 𝐉 + j / 2))) + j✝ + j % 2))) - ↑(zoom✝ * 4503599627370496))| ≤ ↑2097152 / 2
  rw [← eq] at round
  --> round : |↑2097152 * (↑(sea_half (node_inside 134217728 (lane 0) (lane 1)) j) - ↑134217728) - …| ≤ ↑2097152 / 2
  generalize sea_half _ j = a at round
  --> a : ℕ;  round : |↑2097152 * (↑a - ↑134217728) - …| ≤ ↑2097152 / 2
  --> ⊢ |… * (↑a - 2 ^ 27) - (reIm e) (pulsed plate i l j)| ≤ …
  simp +zetaDelta only [own, Nat.add_sub_cancel_left, box_eq half, box_eq hl, box_eq he, h.index hi,
    add_assoc _ _ (j % 2), Nat.div_add_mod] at round
  --> round : |↑2097152 * (↑a - ↑134217728) - (↑(node_plate_zoom plate * node_cross e (node_spectrum (node_spectrum_row 𝐛 i l + j)) (node_pulse (node_plate_pulse plate + j))) - ↑(node_plate_zoom plate * 4503599627370496))| ≤ ↑2097152 / 2
  obtain ⟨zoom, le⟩ := h.zoom
  --> zoom : 0 < node_plate_zoom plate;  le : node_plate_zoom plate ≤ 2048
  have total := Sea.abs_mul_le (mod_cast le : |(node_plate_zoom plate : ℝ)| ≤ 2048)
    (show Total 1 _ (reIm e (pulsed plate i l j)) from total_cross ..)
  --> total : |↑(node_plate_zoom plate) * (↑(node_cross e (node_spectrum (node_spectrum_row 𝐛 i l + j)) (node_pulse (node_plate_pulse plate + j))) - 2 ^ 52 * ↑1 - 2 ^ 47 * (reIm e) (pulsed plate i l j))| ≤ ↑2048 * (2 * ↑1)
  rw [← inv_mul_cancel_left₀ (a := (2 ^ 26 * node_plate_zoom plate : ℝ)) (by positivity) (reIm e _),
    ← mul_sub]
  --> ⊢ |… * (↑a - 2 ^ 27 - 2 ^ 26 * ↑(node_plate_zoom plate) * (reIm e) (pulsed plate i l j))| ≤ …
  refine Sea.abs_mul_le (abs_of_nonneg (by positivity)).le ?_
  --> ⊢ |↑a - 2 ^ 27 - 2 ^ 26 * ↑(node_plate_zoom plate) * (reIm e) (pulsed plate i l j)| ≤ 0.51
  push_cast [abs_le] at round total ⊢
  --> round : -(2097152 / 2) ≤ 2097152 * (↑a - 134217728) - (↑(node_plate_zoom plate) * ↑(node_cross e … …) - ↑(node_plate_zoom plate) * 4503599627370496) ∧ 2097152 * (↑a - 134217728) - (↑(node_plate_zoom plate) * ↑(node_cross e (node_spectrum (node_spectrum_row 𝐛 i l + j)) (node_pulse (node_plate_pulse plate + j))) - ↑(node_plate_zoom plate) * 4503599627370496) ≤ 2097152 / 2
  --> total : -(2048 * (2 * 1)) ≤ ↑(node_plate_zoom plate) * (… - 2 ^ 52 * 1 - …) ∧ ↑(node_plate_zoom plate) * (↑(node_cross e (node_spectrum (node_spectrum_row 𝐛 i l + j)) (node_pulse (node_plate_pulse plate + j))) - 2 ^ 52 * 1 - 2 ^ 47 * (reIm e) (pulsed plate i l j)) ≤ 2048 * (2 * 1)
  --> ⊢ -0.51 ≤ … ∧ ↑a - 2 ^ 27 - 2 ^ 26 * ↑(node_plate_zoom plate) * (reIm e) (pulsed plate i l j) ≤ 0.51
  constructor <;> linarith [round.1, round.2, total.1, total.2]

/-- The second stage sums over the wave numbers, with the Bessel functions of one ring. -/
theorem near_ring (hr : ring < node_plate_rings plate) (hl : l < 2 * 𝐋) (high : 𝐦 / 2 ≤ l / 2) :
    |ring[ring, l] - ∑ j ∈ range (2 * 𝐉), sharpened 𝐫 j ring l * product[l, j]| ≤ 16 * 𝐮 / 2 := by
  have half := Nat.div_lt_of_lt_mul hl
  --> half : l / 2 < 𝐋
  have part := (box_lt (h.index hi).1 he).trans_eq (mul_comm ..)
  --> part : (i - node_plate_first plate) * 2 + e < 2 * node_plate_modes plate
  obtain ⟨own, lt⟩ := h.plateAt_eq 6 (box_lt (box_lt hr part) half)
  --> own : plateAt pair 6 (plateStart pair 6 plate + ((ring * (2 * node_plate_modes plate) + ((i - node_plate_first plate) * 2 + e)) * 𝐋 + l / 2)) = plate
  --> lt : plateStart pair 6 plate + ((ring * (2 * node_plate_modes plate) + ((i - node_plate_first plate) * 2 + e)) * 𝐋 + l / 2) < node_span 6 pair
  have pos := pos_of_sum (T := plateRing pair) lt (by simp only [spoilt] at sound; /-> sound : ∑ p ∈ range (node_span 5 pair), (1 - plateProduct pair p) + ∑ p ∈ range (node_span 6 pair), (1 - plateRing pair p) + ∑ p ∈ range (node_span 7 pair), (1 - plateCell pair p) = 0  ⊢ ∑ p ∈ range (node_span 6 pair), (1 - plateRing pair p) = 0 -/ omega)
  --> pos : 0 < plateRing pair (plateStart pair 6 plate + ((ring * (2 * node_plate_modes plate) + ((i - node_plate_first plate) * 2 + e)) * 𝐋 + l / 2))
  rw [twinAt, ringLine, add_assoc, add_zero, range_eq_Ico,
    show (2 ^ 27 : ℝ) = (0x8000000 : ℕ) by norm_num]
  --> ⊢ |… * (↑(sea_half (plateRing pair (plateStart pair 6 plate + (… * 𝐋 + l / 2))) l) - ↑134217728) - ∑ j ∈ Ico 0 (2 * 𝐉), …| ≤ …
  unfold plateRing at pos ⊢
  extract_lets _ _ _ _ _ lane at pos ⊢
  --> lane✝ : ℕ → ℕ
  --> pos : 0 < if node_plate_order plate✝¹ (part✝¹ / 2) / 2 ≤ x✝¹ % pairs✝¹ then node_inside 134217728 (lane✝ 0) (lane✝ 1) else 1
  --> lane : ℕ → ℕ
  --> ⊢ |… * (↑(sea_half (if node_plate_order plate✝ (part✝ / 2) / 2 ≤ x✝ % pairs✝ then node_inside 134217728 (lane 0) (lane 1) else 1) l) - ↑134217728) - …| ≤ …
  rw [ite_eq_left (by
    simpa +zetaDelta only [own, Nat.add_sub_cancel_left, box_eq half, box_eq part, box_eq he,
      h.index hi])] at pos ⊢
  --> pos : 0 < node_inside 134217728 (lane✝ 0) (lane✝ 1)
  --> ⊢ |… * (↑(sea_half (node_inside 134217728 (lane 0) (lane 1)) l) - ↑134217728) - …| ≤ …
  obtain ⟨eq, pos⟩ := half_inside (A := lane) pos l
  --> eq : sea_half (node_inside 134217728 (lane 0) (lane 1)) l = lane (l % 2);  pos : 0 < lane (l % 2)
  rw [eq]
  --> ⊢ |… * (↑(lane (l % 2)) - ↑134217728) - …| ≤ …
  simp +zetaDelta only [own, Nat.add_sub_cancel_left, box_eq half, box_eq part, Nat.div_add_mod,
    productExcess, h.plateAt_eq 4 ((box_lt part hl).trans_le (mul_le_mul_right le_sup_left _)),
    box_lt part hl, ite_true] at pos ⊢
  --> pos : 0 < node_dot 134217728 1073741824 𝐉 (∑ x ∈ range 𝐉, node_area (plateProduct pair (productLine pair plate (((i - node_plate_first plate) * 2 + e) * (2 * 𝐋) + l) + x) + node_twin (node_line 𝐫 ring l + x))) (∑ x ∈ range 𝐉, node_excess (plateProduct pair (productLine pair plate (((i - node_plate_first plate) * 2 + e) * (2 * 𝐋) + l) + x))) (node_line_excess (node_line 𝐫 ring l + (𝐉 - 1)))
  --> ⊢ (long)
  obtain ⟨⟨mesh, _, _, _⟩, _⟩ := And.intro h.radial h.sizes
  --> right✝ : 0 < 𝐉 ∧ 0 < 𝐋;  mesh : 𝐫 < node_meshes
  --> points_le✝ : node_plate_rings plate ≤ node_mesh_points 𝐫;  lines_le✝ : 2 * 𝐋 ≤ node_mesh_lines 𝐫
  --> twins_le✝ : 𝐉 ≤ node_mesh_twins 𝐫  ⊢ (long)
  exact near_line (k := 0) mesh (by omega) (by omega) (by omega) (ite_eq_left h.is_radial)
    (fun _ => inside_inside) (by positivity) (by push_cast; ring) pos

/-- The third stage sums over the degrees, with the harmonics of one angle. -/
theorem near_cell (hr : ring < node_plate_rings plate) (ha : angle < node_plate_angles plate + 4) :
    |𝐯 * node_grain plate * (sea_half (cellAt plate pair i ring angle) e - node_range plate) -
        ∑ l ∈ Ico (2 * (𝐦 / 2)) (2 * 𝐋), sharpened 𝐚 l angle 𝐦 * ring[ring, l]| ≤
      𝐯 * node_grain plate / 2 := by
  have part := (box_lt (h.index hi).1 he).trans_eq (mul_comm ..)
  --> part : (i - node_plate_first plate) * 2 + e < 2 * node_plate_modes plate
  obtain ⟨own, lt⟩ := h.plateAt_eq 7 (box_lt (box_lt hr ha) (h.index hi).1)
  --> own : plateAt pair 7 (plateStart pair 7 plate + ((ring * (node_plate_angles plate + 4) + angle) * node_plate_modes plate + (i - node_plate_first plate))) = plate
  --> lt : plateStart pair 7 plate + ((ring * (node_plate_angles plate + 4) + angle) * node_plate_modes plate + (i - node_plate_first plate)) < node_span 7 pair
  have pos := pos_of_sum (T := plateCell pair) lt (by simp only [spoilt] at sound; /-> sound : ∑ p ∈ range (node_span 5 pair), (1 - plateProduct pair p) + ∑ p ∈ range (node_span 6 pair), (1 - plateRing pair p) + ∑ p ∈ range (node_span 7 pair), (1 - plateCell pair p) = 0  ⊢ ∑ p ∈ range (node_span 7 pair), (1 - plateCell pair p) = 0 -/ omega)
  --> pos : 0 < plateCell pair (plateStart pair 7 plate + ((ring * (node_plate_angles plate + 4) + angle) * node_plate_modes plate + (i - node_plate_first plate)))
  unfold cellAt
  --> ⊢ |… * (↑(sea_half (plateCell pair (plateStart pair 7 plate + ((ring * (node_plate_angles plate + 4) + angle) * node_plate_modes plate + (i - node_plate_first plate)))) e) - ↑(node_range plate)) - …| ≤ …
  unfold plateCell at pos ⊢
  extract_lets _ _ _ _ _ _ _ lane at pos
  --> lane : ℕ → ℕ;  pos : 0 < node_inside (node_range plate✝) (lane 0) (lane 1)  ⊢ (long)
  extract_lets
  --> ⊢ |… * (↑(sea_half (node_inside (node_range plate✝) (lane 0) (lane 1)) e) - ↑(node_range plate)) - …| ≤ …
  obtain ⟨eq, pos⟩ := half_inside (A := lane) pos e (by unfold node_range; /-> ⊢ (if node_plate_stencil plate✝ < 2 then 262144 else 33554432) ≤ 2 ^ 31 -/ split <;> simp)
  --> eq : sea_half (node_inside (node_range plate✝) (lane 0) (lane 1)) e = lane (e % 2)
  --> pos : 0 < lane (e % 2)
  rw [eq]
  --> ⊢ |… * (↑(lane (e % 2)) - ↑(node_range plate)) - …| ≤ …
  simp +zetaDelta only [own, Nat.add_sub_cancel_left, box_eq (h.index hi).1, box_eq ha, h.index hi,
    Nat.mod_eq_of_lt he, ringExcess, box_eq part, box_eq he, box_lt hr part, ite_true,
    h.plateAt_eq 4 ((box_lt (lt_max_of_lt_right hr) part).trans_eq (mul_comm ..))] at pos ⊢
  obtain ⟨⟨mesh, _, _, _⟩, _, _⟩ := And.intro h.angular (And.intro h.sizes h.zoom.1)
  --> mesh : 𝐚 < node_meshes;  points_le✝ : node_plate_angles plate + 4 ≤ node_mesh_points 𝐚
  --> lines_le✝ : node_top_order 𝐛 b + 1 ≤ node_mesh_lines 𝐚;  twins_le✝ : 𝐋 ≤ node_mesh_twins 𝐚
  --> left✝ : 0 < 𝐉 ∧ 0 < 𝐋;  right✝ : 0 < node_plate_zoom plate  ⊢ (long)
  exact near_line mesh (by omega) (h.order_lt hi) (by omega) (ite_eq_right h.is_angular)
    (fun _ => .ite inside_inside) (by positivity) (by push_cast [node_divisor]; field) pos

/-- **Interpolating the cells** is interpolating their factors. These are then at most about 1,
which bounds the effect of all roundings. -/
theorem near_exposure (L : Locates plate n k r θ) :
    |𝐯 * node_grain plate * ((stencilMean 𝐫 n fun ring => stencilMean 𝐚 k fun angle =>
          sea_half (cellAt plate pair i ring angle) e) - node_range plate) -
        reIm e (exposure plate n k i)| ≤
      0.7 * node_plate_noise plate - 𝐯 / 2 := by
  have H := h.checks
  --> H : PlateChecks
  obtain ⟨radial, _, lines, _⟩ := h.radial
  --> radial : 𝐫 < node_meshes;  points_le✝ : node_plate_rings plate ≤ node_mesh_points 𝐫
  --> lines : 2 * 𝐋 ≤ node_mesh_lines 𝐫;  twins_le✝ : 𝐉 ≤ node_mesh_twins 𝐫
  obtain ⟨angular, _, _, _⟩ := h.angular
  --> angular : 𝐚 < node_meshes;  points_le✝ : node_plate_angles plate + 4 ≤ node_mesh_points 𝐚
  --> lines_le✝ : node_top_order 𝐛 b + 1 ≤ node_mesh_lines 𝐚;  twins_le✝ : 𝐋 ≤ node_mesh_twins 𝐚
  have inside := L.inside
  --> inside : n / 131072 + 4 ≤ node_plate_rings plate ∧ k / 131072 ≤ node_plate_angles plate
  have cells := H.near_mean (n := n) (A := fun l ring => ring[ring, l]) (y := (blend 𝐚 k · 𝐦))
    radial fun ring hr => (H.near_mean (n := k) angular fun angle ha =>
      h.near_cell (ring := ring) (angle := angle) hi sound he (by omega) (by omega)).trans_eq'
      (congrArg abs (sub_right_inj.2 (sum_congr rfl fun _ _ => mul_comm ..)))
  have rings (l) (hl : l ∈ Ico (2 * (𝐦 / 2)) (2 * 𝐋)) :
      ‖(stencilMean 𝐫 n (ring[·, l]) -
          ∑ j ∈ range (2 * 𝐉), blend 𝐫 n j l * reIm e (pulsed plate i l j)) * blend 𝐚 k l 𝐦‖ ≤
        (16 * 𝐮 / 2 + ∑ j ∈ range (2 * 𝐉), ‖blend 𝐫 n j l‖ * (𝐮 * 0.51)) * (1 + 1 / 16) := by
    rw [mem_Ico] at hl
    --> hl : 2 * (𝐦 / 2) ≤ l ∧ l < 2 * 𝐋
    refine norm_mul_le_of_le
      ((abs_sub_le ..).trans (add_le_add
        (H.near_mean radial fun ring hr => h.near_ring hi sound he (by omega) hl.2 (by omega)) ?_))
      ((norm_le_rss (mem_range.2 (h.order_lt hi))).trans
        (H.rss_blend_le angular (by omega) (by omega) L.angle))
    --> ⊢ |∑ j ∈ range (2 * 𝐉), (stencilMean 𝐫 n fun ring => sharpened 𝐫 j ring l) * (… * twinAt 0 (plateProduct pair) (productLine pair plate (… * (2 * 𝐋) + l)) j) - …| ≤ …
    simp only [← sum_sub_distrib, ← mul_sub]
    --> ⊢ |∑ x ∈ range (2 * 𝐉), (stencilMean 𝐫 n fun ring => sharpened 𝐫 x ring l) * (… * twinAt 0 (plateProduct pair) … x - (reIm e) (pulsed plate i l x))| ≤ …
    exact norm_sum_le_of_le (E := ℝ) _ fun j hj =>
      norm_mul_le_of_le le_rfl (h.near_product hi sound he hl.2 (mem_range.1 hj))
  -- The radial factors have a small sum, since their squares do.
  have small (j) (hj : j ∈ range (2 * 𝐉)) :
      ∑ l ∈ range (2 * 𝐋), ‖blend 𝐫 n j l‖ ≤ 1.42 * √𝐋 * (1 + 1 / 16) := by
    rw [mem_range] at hj
    --> hj : j < 2 * 𝐉
    grw [← show √2 ≤ 1.42 by norm_num [Real.sqrt_le_iff],
      ← (rss_subset (range_mono lines)).trans
        (H.rss_blend_le (b := j) radial (by omega) (by omega) L.radius)]
    --> ⊢ ∑ l ∈ range (2 * 𝐋), ‖blend 𝐫 n j l‖ ≤ √2 * √↑𝐋 * rss (range (2 * 𝐋)) (blend 𝐫 n j)
    simpa [rss] using sum_mul_le_rss (s := range (2 * 𝐋)) (1 : ℕ → ℝ) (blend 𝐫 n j)
  -- The degrees below the order are left out, since they vanish.
  have sub : Ico (2 * (𝐦 / 2)) (2 * 𝐋) ⊆ range (2 * 𝐋) := by simp [subset_iff]
  rw [exposure,
    ← sum_subset sub fun l hl low => smul_eq_zero_of_right _ (sum_eq_zero fun j hj => ?_)]
  swap
  --> l : ℕ;  hl : l ∈ range (2 * 𝐋);  low : l ∉ Ico (2 * (𝐦 / 2)) (2 * 𝐋);  j : ℕ;  hj : j ∈ range (2 * 𝐉)
  --> ⊢ blend 𝐫 n j l • pulsed plate i l j = 0
  · rw [pulsed, ← Nat.mul_div_cancel_left i two_pos,
      h.isBank.storedWave_eq_zero h.receives h.band_lt ((mem_range.1 hj).trans_le h.twins_le) hi
        ((mem_range.1 hl).trans_le h.degrees_le) (by clear * - hl low; /-> ⊢ l < node_order (node_list 𝐛) (2 * i / 2) -/ grind)]
    --> ⊢ blend 𝐫 n j l • ((starRingEnd ℂ) 0 * platePulse plate j) = 0
    simp
  --> ⊢ |… - (reIm e) (∑ x ∈ Ico (2 * (𝐦 / 2)) (2 * 𝐋), blend 𝐚 k x 𝐦 • ∑ x_1 ∈ range (2 * 𝐉), blend 𝐫 n x_1 x • pulsed plate i x x_1)| ≤ …
  simp only [← H.mean_affine radial, ← H.mean_affine angular, map_sum, map_smul, smul_eq_mul,
    mul_comm (blend 𝐚 ..)]
  --> ⊢ |(stencilMean 𝐫 n fun p => stencilMean 𝐚 k fun p_1 => … * (↑(sea_half (cellAt plate pair i p p_1) e) - ↑(node_range plate))) - ∑ x ∈ Ico (2 * (𝐦 / 2)) (2 * 𝐋), (∑ x_1 ∈ range (2 * 𝐉), blend 𝐫 n x_1 x * (reIm e) (pulsed plate i x x_1)) * blend 𝐚 k x 𝐦| ≤ …
  refine (abs_sub_le ..).trans ((add_le_add cells
    (le_of_eq_of_le ?_ ((norm_sum_le_of_le _ rings).trans
      (sum_le_sum_of_subset_of_nonneg sub fun _ _ _ => by positivity)))).trans ?_)
  · simp only [sub_mul, sum_sub_distrib, Real.norm_eq_abs]
  --> ⊢ … / 2 + ∑ i ∈ range (2 * 𝐋), (16 * (2 ^ 26 * ↑(node_plate_zoom plate))⁻¹ / 2 + ∑ j ∈ range (2 * 𝐉), ‖blend 𝐫 n j i‖ * ((2 ^ 26 * ↑(node_plate_zoom plate))⁻¹ * 0.51)) * (1 + 1 / 16) ≤ …
  simp only [← sum_mul, sum_add_distrib]
  --> ⊢ … + (∑ x ∈ range (2 * 𝐋), … + (∑ i ∈ range (2 * 𝐋), ∑ i_1 ∈ range (2 * 𝐉), ‖blend 𝐫 n i_1 i‖) * …) * (1 + 1 / 16) ≤ …
  grw [sum_comm, sum_le_sum small, ← sub_nonneg]
  --> ⊢ 0 ≤ … - (↑(node_beam_gain (node_plate_beam plate)) / 2 ^ 32 * ↑(node_grain plate) / 2 + (∑ x ∈ range (2 * 𝐋), 16 * (2 ^ 26 * ↑(node_plate_zoom plate))⁻¹ / 2 + (∑ i ∈ range (2 * 𝐉), 1.42 * √↑𝐋 * (1 + 1 / 16)) * ((2 ^ 26 * ↑(node_plate_zoom plate))⁻¹ * 0.51)) * (1 + 1 / 16))
  push_cast [sum_const, card_range, nsmul_eq_mul, node_plate_noise]
  --> ⊢ 0 ≤ 0.7 * (17e-11 * (1 + ↑(node_grain plate)) * … + (38e-8 * ↑𝐋 + 36e-9 * ↑𝐉 * √↑𝐋) / ↑(node_plate_zoom plate)) - … / 2 - (↑(node_beam_gain (node_plate_beam plate)) / 2 ^ 32 * ↑(node_grain plate) / 2 + (2 * ↑𝐋 * (… / 2) + 2 * ↑𝐉 * (1.42 * √↑𝐋 * (1 + 1 / 16)) * …) * (1 + 1 / 16))
  ring_nf
  --> ⊢ 0 ≤ ↑(node_grain plate) * … * (5420463 / 2097152000000000000) + … * (5420463 / 2097152000000000000) + ↑𝐋 * (↑(node_plate_zoom plate))⁻¹ * (1662027 / 131072000000000) + ↑𝐉 * √↑𝐋 * (↑(node_plate_zoom plate))⁻¹ * (560355603 / 671088640000000000)
  positivity

end IsPlate

end Jellium.Sharp.HigherOrder

end

end Jellium.Upper.Sharp.HigherOrder.Plate

section Jellium.Upper.Sharp.HigherOrder.Lookup

/-!
# Looking up a source in a plate

Interpolating a plate is the same as interpolating its Bessel functions and its harmonics. We know
the errors of these in the mean square, and the frames turn them into errors of whole bands. So we
never need a derivative of the plate itself.

A *spot* packs a cell of the plate with the two kernels for a place in it. The first half of this
file follows the integer arithmetic (`IsPlate.near_reading`). The main statement is
`IsPlate.rss_response_sub_le`.
-/

open Real Finset Numerics Jellium.Math Jellium.Kick Jellium.Dipoles Jellium.Sharp.LeadingOrder
open scoped ComplexConjugate

noncomputable section

namespace Jellium.Sharp.HigherOrder

/-- A mean of cells, with the radial and polar weights `R` and `Θ`. Each line stays below `top`. -/
def cellMean (cell : ℕ → ℕ → ℕ) (R Θ : ℕ → ℕ) (rings angles top : ℕ) : ℕ :=
  let line u e :=
    if top = 0x100000000 then sea_half (∑ v ∈ range angles, Θ v * cell u v) e
    else ∑ v ∈ range angles, Θ v * sea_half (cell u v) e
  let lane e := (∑ u ∈ range rings, R u * line u e + top / 1024) / (top / 512)
  synth_twin (lane 0) (lane 1)

/-- The mean of the cells around a spot, flipped as the lookup's `code` says. This is `plate_mean`
of `Jobs.py`. -/
def plateMean (pair code corner radial angular : ℕ) : ℕ :=
  let field := node_field (corner - code)
  let mean rings angles whole :=
    cellMean (fun u v => plateCell pair (node_back v (node_back u (field 2) (field 1)) (field 0)))
      (node_weight radial 0x20000 rings) (node_weight angular whole angles) rings angles
  let coarse rings :=
    if angular < 0x10000000000 then mean rings 3 0x2000 0x100000000
    else mean rings 4 0x2000 0x100000000
  let x := if code < node_code 0 0 2048 then if radial < 0x10000000000 then coarse 3 else coarse 4
    else mean 4 4 0x20000 0x80000000000
  if code < node_code 0 0 512 then x else node_flip (node_field code 2 / 512 % 4) x

/-- The mean of all 16 cells up to the `last`, without flips or shortcuts. Their strides are `leap`
for the radius and `step` for the angle. -/
def fullMean (coarse : Prop) [Decidable coarse] (pair step leap last radial angular : ℕ) : ℕ :=
  cellMean (fun u v => plateCell pair (last - u * leap - v * step)) (node_weight radial 0x20000 4)
    (node_weight angular (if coarse then 0x2000 else 0x20000) 4) 4 4
    (if coarse then 0x100000000 else 0x80000000000)

/-- The complex number that a lookup stands for. -/
def lookupValue (gain x : ℕ) : ℂ :=
  letI part e : ℝ := gain / 2 ^ 32 * (sea_half x e - 2 ^ 25); ⟨part 0, part 1⟩

/-- The checker's cosine (0) or sine (1) of `m` times an azimuth. -/
abbrev cosine (bearing m e : ℕ) : ℝ := reIm e (phasor bearing m)

variable {pair spot bearing flips gain b e i j k m n x : ℕ} {r θ φ : ℝ} {y : Space}

/-- A mean rounds only once. -/
theorem near_cellMean {cell : ℕ → ℕ → ℕ} {R Θ : ℕ → ℕ} {mid whole top : ℕ}
    (inside : ∀ u ∈ range 4, ∀ v ∈ range 4, Inside mid (cell u v))
    (radial : ∑ u ∈ range 4, R u = 0x20000) (polar : ∑ v ∈ range 4, Θ v = whole)
    (room : whole * (2 * mid - 1) < top ∧ (top = 0x100000000 ∨ top = 0x80000000000)) (e : ℕ) :
    letI x := sea_half (cellMean cell R Θ 4 4 top) e
    x ≤ 2 ^ 26 ∧
    |x - 512 / top * ∑ u ∈ range 4, R u * ∑ v ∈ range 4, (Θ v * sea_half (cell u v) e : ℝ)| ≤
      1 / 2 := by
  unfold cellMean
  extract_lets line lane
  -- Each line stays below `top`, so the two halves of a packed sum don't mix.
  --> line : ℕ → ℕ → ℕ;  lane : ℕ → ℕ
  --> ⊢ sea_half (synth_twin (lane 0) (lane 1)) e ≤ 2 ^ 26 ∧ |↑(sea_half (synth_twin (lane 0) (lane 1)) e) - …| ≤ 1 / 2
  let X u e := ∑ v ∈ range 4, Θ v * sea_half (cell u v) e
  have lt (e u) (hu : u ∈ range 4) : X u e < top := room.1.trans_le' <|
    polar ▸ (sum_le_sum fun v hv =>
      mul_le_mul_right (Nat.le_sub_one_of_lt (inside u hu v hv e)) _).trans (sum_mul ..).ge
  have lines (e u) (hu : u ∈ range 4) : line u e = X u e :=
    ite_eq_right_iff.2 fun packed => half_sum ((lt 0 u hu).trans_eq packed) e
  -- Only the radial stage divides, and it rounds to the nearest integer.
  have lanes (e) :
      letI total := ∑ u ∈ range 4, R u * X u e
      lane e ≤ 2 ^ 26 ∧
      top * (2 * lane e) ≤ 1024 * total + top ∧ 1024 * total ≤ top * (2 * lane e + 1) := by
    have same := sum_congr rfl fun u hu => congrArg (R u * ·) (lines e u hu)
    --> same : ∑ u ∈ range 4, R u * line u e = ∑ u ∈ range 4, R u * X u e
    have small := sum_le_sum fun u hu => mul_le_mul_right (lt e u hu).le (R u)
    --> small : ∑ i ∈ range 4, R i * X i e ≤ ∑ i ∈ range 4, R i * top
    rw [← sum_mul, radial] at small
    --> small : ∑ i ∈ range 4, R i * X i e ≤ 131072 * top
    unfold lane
    --> ⊢ (∑ u ∈ range 4, R u * line u e + top / 1024) / (top / 512) ≤ 2 ^ 26 ∧ top * (2 * ((∑ u ∈ range 4, R u * line u e + top / 1024) / (top / 512))) ≤ … ∧ 1024 * ∑ u ∈ range 4, R u * X u e ≤ top * (2 * ((∑ u ∈ range 4, R u * line u e + top / 1024) / (top / 512)) + 1)
    clear_value line X
    rcases room.2 with rfl | rfl <;> omega
  obtain ⟨le, lo, hi⟩ := lanes (e % 2)
  --> le : lane (e % 2) ≤ 2 ^ 26
  --> lo : top * (2 * lane (e % 2)) ≤ 1024 * ∑ u ∈ range 4, R u * X u (e % 2) + top
  --> hi : 1024 * ∑ u ∈ range 4, R u * X u (e % 2) ≤ top * (2 * lane (e % 2) + 1)
  rw [half_twin (A := lane) ((lanes 0).1.trans_lt (by simp))]
  --> ⊢ lane (e % 2) ≤ 2 ^ 26 ∧ |↑(lane (e % 2)) - …| ≤ 1 / 2
  clear_value lane
  rify [X, half_mod] at lo hi
  --> lo : ↑top * (2 * ↑(lane (e % 2))) ≤ 1024 * ∑ x ∈ range 4, ↑(R x) * ∑ x_1 ∈ range 4, ↑(Θ x_1) * ↑(sea_half (cell x x_1) e) + ↑top
  --> hi : 1024 * ∑ x ∈ range 4, ↑(R x) * ∑ x_1 ∈ range 4, ↑(Θ x_1) * ↑(sea_half (cell x x_1) e) ≤ ↑top * (2 * ↑(lane (e % 2)) + 1)
  refine ⟨le, abs_le.2 ⟨?_, ?_⟩⟩ <;> rcases room.2 with rfl | rfl <;>
    push_cast at lo hi ⊢ <;> linarith

theorem back_eq (n p step : ℕ) : node_back n p step = p - n * step := by
  conv_rhs => rw [← n.div_add_mod' 4, add_mul]
  --> ⊢ node_back n p step = p - (n / 4 * 4 * step + n % 4 * step)
  have := n.mod_lt four_pos
  --> this : n % 4 < 4
  rw [node_back]
  --> ⊢ (if n % 4 = 0 then p - n / 4 * 4 * step else if n % 4 = 1 then p - n / 4 * 4 * step - step else if n % 4 = 2 then p - n / 4 * 4 * step - step - step else p - n / 4 * 4 * step - step - step - step) = …
  interval_cases n % 4 <;> simp only [Nat.reduceEqDiff, ↓reduceIte] <;> omega

/-- Skipping the points without weight changes nothing. -/
theorem plateMean_eq (pair code corner radial angular : ℕ) :
    letI field := node_field (corner - code); letI flags := node_field code 2 / 512
    plateMean pair code corner radial angular =
      node_flip (flags % 4)
        (fullMean (flags / 4 = 0) pair (field 0) (field 1) (field 2) radial angular) := by
  have three (w) : w < 0x10000000000 ↔ node_third w 2 = 0 ∧ w / 0x100000 = node_third w 1 := by
    simp only [node_third, Nat.reduceEqDiff, ↓reduceIte]; /-> ⊢ w < 1099511627776 ↔ w / 1099511627776 = 0 ∧ w / 1048576 = w / 1048576 % 1048576 -/ omega
  have tests :
      letI flags := node_field code 2 / 512
      (code < node_code 0 0 2048 ↔ flags / 4 = 0) ∧ (code < node_code 0 0 512 ↔ flags = 0) := by
    simp only [node_field, node_code, Nat.reduceEqDiff, ↓reduceIte]; /-> ⊢ (code < 0 + 8192 * (0 + 262144 * 2048) ↔ code / 2147483648 / 512 / 4 = 0) ∧ (code < 0 + 8192 * (0 + 262144 * 512) ↔ code / 2147483648 / 512 = 0) -/ omega
  simp only [plateMean, fullMean, three, tests, back_eq]
  refine (ite_eq_right_iff.2 fun none => by rw [none]; exact (ite_eq_left rfl).symm).trans
    (congrArg _ ?_)
  split_ifs <;> simp only [cellMean, node_weight, sum_range_succ, sum_range_zero, Nat.reduceEqDiff,
    ↓reduceIte, zero_mul, add_zero, Nat.reduceSub, true_and, false_and, *]

theorem reIm_lookupValue (he : e < 2) :
    reIm e (lookupValue gain x) = gain / 2 ^ 32 * (sea_half x e - 2 ^ 25) := by
  interval_cases e <;> rfl

/-- Reflecting a lane about its middle negates that part exactly. -/
theorem flip_spec (h : ∀ e, sea_half x e ≤ 0x4000000) (lt : flips < 4) (gain : ℕ) :
    (∀ e, sea_half (node_flip flips x) e ≤ 2 ^ 26) ∧
    lookupValue gain (node_flip flips x) = flipped flips (lookupValue gain x) := by
  unfold node_flip
  --> ⊢ (∀ (e : ℕ), sea_half (have lane := fun part => if flips = 2 + part then sea_half x part else 67108864 - sea_half x part; if flips = 0 then x else synth_twin (lane 0) (lane 1)) e ≤ 2 ^ 26) ∧ lookupValue gain (have lane := fun part => if flips = 2 + part then sea_half x part else 67108864 - sea_half x part; if flips = 0 then x else synth_twin (lane 0) (lane 1)) = …
  extract_lets lane
  --> lane : ℕ → ℕ
  --> ⊢ (∀ (e : ℕ), sea_half (if flips = 0 then x else synth_twin (lane 0) (lane 1)) e ≤ 2 ^ 26) ∧ lookupValue gain (if flips = 0 then x else synth_twin (lane 0) (lane 1)) = …
  have le (e) : lane e ≤ 2 ^ 26 := by grind
  rw [flipped_apply lt]
  --> ⊢ … ∧ … = (-1) ^ flips * if flips < 2 then lookupValue gain x else (starRingEnd ℂ) (lookupValue gain x)
  split
  --> h✝ : flips = 0  ⊢ (∀ (e : ℕ), sea_half x e ≤ 2 ^ 26) ∧ lookupValue gain x = …
  · simp [*]
  --> h✝ : ¬flips = 0
  --> ⊢ (∀ (e : ℕ), sea_half (synth_twin (lane 0) (lane 1)) e ≤ 2 ^ 26) ∧ lookupValue gain (synth_twin (lane 0) (lane 1)) = …
  simp only [lookupValue, half_twin (A := lane) ((le 0).trans_lt (by simp))]
  --> ⊢ (∀ (e : ℕ), lane (e % 2) ≤ 2 ^ 26) ∧ { re := ↑gain / 2 ^ 32 * (↑(lane (0 % 2)) - 2 ^ 25), im := ↑gain / 2 ^ 32 * (↑(lane (1 % 2)) - 2 ^ 25) } = (-1) ^ flips * if flips < 2 then { re := ↑gain / 2 ^ 32 * (↑(sea_half x 0) - 2 ^ 25), im := ↑gain / 2 ^ 32 * (↑(sea_half x 1) - 2 ^ 25) } else (starRingEnd ℂ) { re := ↑gain / 2 ^ 32 * (↑(sea_half x 0) - 2 ^ 25), im := ↑gain / 2 ^ 32 * (↑(sea_half x 1) - 2 ^ 25) }
  refine ⟨fun _ => le _, ?_⟩
  --> ⊢ { re := ↑gain / 2 ^ 32 * (↑(lane (0 % 2)) - 2 ^ 25), im := ↑gain / 2 ^ 32 * (↑(lane (1 % 2)) - 2 ^ 25) } = (-1) ^ flips * if flips < 2 then { re := ↑gain / 2 ^ 32 * (↑(sea_half x 0) - 2 ^ 25), im := ↑gain / 2 ^ 32 * (↑(sea_half x 1) - 2 ^ 25) } else (starRingEnd ℂ) { re := ↑gain / 2 ^ 32 * (↑(sea_half x 0) - 2 ^ 25), im := ↑gain / 2 ^ 32 * (↑(sea_half x 1) - 2 ^ 25) }
  obtain rfl | rfl | rfl : flips = 1 ∨ flips = 2 ∨ flips = 3 := by omega
  --> ⊢ … = (-1) ^ 1 * if 1 < 2 then … else …
  all_goals norm_num [lane, h, Complex.ext_iff]; and_intros <;> ring

/-- The checker's cosine and sine are almost a unit vector. -/
theorem IsBearing.rss_le (h : IsBearing bearing φ) (hm : m < 64) :
    rss (range 2) (cosine bearing m) ≤ 1 + 2e-4 := by
  grw [rss_reIm, norm_le_insert (cis (m * φ)), h m, hm]
  --> ⊢ ‖cis (↑m * φ)‖ + (1609 * ↑64 + 1570) / 2 ^ 32 ≤ 1 + 2e-4
  norm_num

theorem receive_sub (bank j i : ℕ) (a a' : ℕ × ℕ → ℂ) :
    receive bank j (a - a') i = receive bank j a i - receive bank j a' i := by
  simp [receive, mul_sub]

variable (plate : ℕ)

local notation "𝐛" => node_plate_bank plate
local notation "𝐋" => node_plate_pairs plate
local notation "𝐉" => node_plate_twins plate
local notation "𝐫" => node_plate_mesh plate
local notation "𝐚" => node_view_mesh (node_plate_view plate)

/-- The spot for the places `n` and `k` on the two meshes. -/
abbrev spotAt (n k : ℕ) : ℕ :=
  node_triple (kernelAt 𝐫 n) (kernelAt 𝐚 k)
    ((n / 0x20000 * (node_plate_angles plate + 4) + k / 0x20000) * node_plate_modes plate)

/-- The spot and the bearing stand for the point `y`. -/
def IsSpot (spot bearing : ℕ) (y : Space) : Prop :=
  ∃ n k r θ φ, spotAt plate n k = spot ∧
    Locates plate n k r θ ∧ IsBearing bearing φ ∧ ‖y - polarRotation θ φ (onAxis r)‖ ≤ 6e-6

/-- What we look up for receiver `i`. -/
def reading (pair spot flips i : ℕ) : ℕ :=
  letI step := node_plate_modes plate; letI leap := (node_plate_angles plate + 4) * step
  letI corner := plateStart pair shelfCells plate + 3 * (leap + step) + node_third spot 2
  letI w k := node_weights (node_third spot k)
  node_flip flips <| fullMean (node_plate_stencil plate < 2) pair step leap
    (corner + (i - node_plate_first plate)) (w 0) (w 1)

namespace IsPlate

variable {plate} (h : IsPlate plate pair b)
include h

/-- Packing polar coordinates into a spot. -/
theorem isSpot {r θ φ : ℕ} (hθ : θ ≤ 2 ^ 31) (hφ : IsBearing bearing (node_angle φ))
    (near : ‖y - polar r θ φ‖ ≤ 6e-6) (pos : 0 < node_spot plate r θ) :
    IsSpot plate (node_spot plate r θ) bearing y := by
  have inside := (ite_ne_right_iff.1 pos.ne').1
  --> inside : (r * node_mesh_scale 𝐫 / 8192 + 65536) / 131072 < node_plate_rings plate - 3
  have := Nat.mul_le_mul_right (node_plate_angles plate) hθ
  --> this : θ * node_plate_angles plate ≤ 2 ^ 31 * node_plate_angles plate
  have floor (x d : ℕ) {t : ℝ} (hd : 0 < d) (e : t = x / d + 0x10000) :
      t ∈ Set.Icc ((x / d + 0x10000 : ℕ) : ℝ) ((x / d + 0x10000 : ℕ) + 1) := by
    have := (div_le_iff₀' (by positivity)).2 (le_div_add_one x d hd)
    --> this : ↑x / ↑d ≤ ↑(x / d) + 1
    constructor <;> push_cast <;> linarith [Nat.cast_div_le (α := ℝ) (m := x) (n := d)]
  refine ⟨_, _, _, _, _, (ite_eq_left inside).symm,
    ⟨by omega, floor _ _ (by simp) ?_, floor _ _ (by simp) ?_⟩, hφ, near⟩
  --> ⊢ 2 ^ 17 * (↑r / 2 ^ 24 / node_step 𝐫 + 1 / 2) = ↑(r * node_mesh_scale 𝐫) / ↑8192 + 65536
  · simp [node_step, h.is_radial, field]
    --> ⊢ (↑r * ↑(node_mesh_scale 𝐫) + 2 ^ 23 * 64) * 8192 = 2 ^ 7 * 64 * (↑r * ↑(node_mesh_scale 𝐫) + 8192 * 65536)
    ring
  --> ⊢ 2 ^ 17 * (node_angle θ / node_step 𝐚 + 1 / 2) = ↑(θ * node_plate_angles plate) / ↑16384 + 65536
  · simp [node_step, h.is_angular, node_angle, node_plate_angles, field]
    --> ⊢ 2 ^ 16 * (2 * ↑θ * ↑(node_mesh_scale 𝐚) + 2147483648) * 16384 = 2147483648 * (↑θ * ↑(node_mesh_scale 𝐚) + 16384 * 65536)
    ring

variable (L : Locates plate n k r θ)
include L

/-- **The rounding of a lookup.** -/
theorem near_reading (sound : spoilt pair = 0) (hi : 2 * i ∈ band b) (lt : flips < 4) :
    letI x := reading plate pair (spotAt plate n k) flips i
    (∀ e, sea_half x e ≤ 2 ^ 26) ∧
    ‖lookupValue (node_beam_gain (node_plate_beam plate)) x -
        flipped flips (exposure plate n k i)‖ ≤
      1.42 * (0.7 * node_plate_noise plate) := by
  have H := h.checks
  --> H : PlateChecks
  have inside := L.inside
  --> inside : n / 131072 + 4 ≤ node_plate_rings plate ∧ k / 131072 ≤ node_plate_angles plate
  have thirds := triple_eq (H.kernelAt_lt h.radial.lt n) (H.kernelAt_lt h.angular.lt k)
  --> thirds : ∀ (c : ℕ), node_third (node_triple (kernelAt 𝐫 n) (kernelAt 𝐚 k) c) 0 = kernelAt 𝐫 n ∧ node_third (node_triple (kernelAt 𝐫 n) (kernelAt 𝐚 k) c) 1 = kernelAt 𝐚 k ∧ node_third (node_triple (kernelAt 𝐫 n) (kernelAt 𝐚 k) c) 2 = c
  have fine : node_whole (node_mesh_stencil 𝐫) = 0x20000 := ite_eq_right h.fine.not_gt
  have whole : node_whole (node_mesh_stencil 𝐚) = ite (node_plate_stencil plate < 2) _ _ := rfl
  -- The lookup is a rounded mean of the cells around the spot.
  --> whole : node_whole (node_mesh_stencil 𝐚) = if node_plate_stencil plate < 2 then 8192 else 131072
  simp only [reading, fullMean, thirds]
  generalize eq : (fun u v : ℕ => plateCell pair (_ - u * _ - v * _)) = cell
  --> cell : ℕ → ℕ → ℕ
  --> eq : (fun u v => plateCell pair (plateStart pair 7 plate + 3 * ((node_plate_angles plate + 4) * node_plate_modes plate + node_plate_modes plate) + (n / 131072 * (node_plate_angles plate + 4) + k / 131072) * node_plate_modes plate + (i - node_plate_first plate) - u * ((node_plate_angles plate + 4) * node_plate_modes plate) - v * node_plate_modes plate)) = cell
  --> ⊢ (long)
  have cells (u) (hu : u ∈ range 4) (v) (hv : v ∈ range 4) :
      cell u v = cellAt plate pair i (n / 0x20000 + (3 - u)) (k / 0x20000 + (3 - v)) := by
    refine eq ▸ congrArg (plateCell pair) (Nat.sub_eq_of_eq_add (Nat.sub_eq_of_eq_add ?_))
    zify [mem_range_succ_iff.1 hu, mem_range_succ_iff.1 hv]
    ring
  have mean := near_cellMean (top := ite (node_plate_stencil plate < 2) 0x100000000 0x80000000000)
    (fun u hu v hv => cells u hu v hv ▸ h.inside_cell hi (by omega) (by omega))
    ((H.sum_weight h.radial.lt n).trans fine) ((H.sum_weight h.angular.lt k).trans whole)
    (by unfold node_range; /-> ⊢ ((if node_plate_stencil plate < 2 then 8192 else 131072) * ((2 * if node_plate_stencil plate < 2 then 262144 else 33554432) - 1) < if node_plate_stencil plate < 2 then 4294967296 else 8796093022208) ∧ ((if node_plate_stencil plate < 2 then 4294967296 else 8796093022208) = 4294967296 ∨ (if node_plate_stencil plate < 2 then 4294967296 else 8796093022208) = 8796093022208) -/ split <;> simp)
  simp only [stencilWeight, fine, whole] at mean
  generalize cellMean .. = x at mean
  --> x : ℕ
  --> mean : ∀ (e : ℕ), sea_half x e ≤ 2 ^ 26 ∧ |↑(sea_half x e) - 512 / ↑(if node_plate_stencil plate < 2 then 4294967296 else 8796093022208) * ∑ x ∈ range 4, ↑(node_weight (node_weights (kernelAt 𝐫 n)) 131072 4 x) * ∑ x_1 ∈ range 4, ↑(node_weight (node_weights (kernelAt 𝐚 k)) (if node_plate_stencil plate < 2 then 8192 else 131072) 4 x_1) * ↑(sea_half (cell x x_1) e)| ≤ 1 / 2
  --> ⊢ (∀ (e : ℕ), sea_half (node_flip flips x) e ≤ 2 ^ 26) ∧ ‖lookupValue … (node_flip flips x) - …‖ ≤ …
  refine (flip_spec (mean · |>.1) lt (node_beam_gain (node_plate_beam plate))).imp_right fun e => ?_
  --> e : lookupValue (node_beam_gain (node_plate_beam plate)) (node_flip flips x) = (flipped flips) (lookupValue (node_beam_gain (node_plate_beam plate)) x)
  --> ⊢ ‖lookupValue (node_beam_gain (node_plate_beam plate)) (node_flip flips x) - (flipped flips) (exposure plate n k i)‖ ≤ 1.42 * (0.7 * node_plate_noise plate)
  rw [e, ← map_sub, norm_map]
  -- In each lane, that rounding adds to those of the plate.
  --> ⊢ ‖lookupValue … x - exposure plate n k i‖ ≤ …
  refine norm_le_of_lanes fun e he => ?_
  --> e : ℕ;  he : e < 2  ⊢ |(reIm e) (… - exposure plate n k i)| ≤ 0.7 * node_plate_noise plate
  have first := h.near_exposure hi sound he L
  --> first : |↑(node_beam_gain (node_plate_beam plate)) / 2 ^ 32 * ↑(node_grain plate) * ((stencilMean 𝐫 n fun ring => stencilMean 𝐚 k fun angle => ↑(sea_half (cellAt plate pair i ring angle) e)) - ↑(node_range plate)) - (reIm e) (exposure plate n k i)| ≤ 0.7 * node_plate_noise plate - ↑(node_beam_gain (node_plate_beam plate)) / 2 ^ 32 / 2
  have second :=
    Sea.abs_mul_le (Nat.abs_cast (node_beam_gain (node_plate_beam plate))).le (mean e).2
  simp +contextual only [stencilMean, stencilWeight, fine, whole, cells] at first second
  --> first : |… * (∑ x ∈ range 4, ↑(node_weight (node_weights (kernelAt 𝐫 n)) 131072 4 x) / ↑131072 * ∑ x_1 ∈ range 4, ↑(node_weight (node_weights (kernelAt 𝐚 k)) (if node_plate_stencil plate < 2 then 8192 else 131072) 4 x_1) / ↑(if node_plate_stencil plate < 2 then 8192 else 131072) * ↑(sea_half (cellAt plate pair i (n / 131072 + (3 - x)) (k / 131072 + (3 - x_1))) e) - ↑(node_range plate)) - (reIm e) (exposure plate n k i)| ≤ …
  simp only [node_grain, node_range, div_mul_eq_mul_div _ (Nat.cast _ : ℝ), ← sum_div,
    ← mul_div_assoc] at first second
  --> first : |… * ↑(if node_plate_stencil plate < 2 then 128 else 1) * ((∑ i_1 ∈ range 4, ↑(node_weight (node_weights (kernelAt 𝐫 n)) 131072 4 i_1) * ∑ i_2 ∈ range 4, ↑(node_weight (node_weights (kernelAt 𝐚 k)) … 4 i_2) * ↑(sea_half (cellAt plate pair i (n / 131072 + (3 - i_1)) (k / 131072 + (3 - i_2))) e)) / … / ↑131072 - ↑(if node_plate_stencil plate < 2 then 262144 else 33554432)) - (reIm e) (exposure plate n k i)| ≤ …
  rw [map_sub, reIm_lookupValue he]
  --> ⊢ |↑… / 2 ^ 32 * (↑(sea_half x e) - 2 ^ 25) - (reIm e) (exposure plate n k i)| ≤ 0.7 * node_plate_noise plate
  split_ifs at first second <;> push_cast [abs_le] at first second ⊢ <;> constructor <;>
    linarith [first.1, first.2, second.1, second.2]

/-- The error of interpolation at one wave number. We replace in turn the place and the radial,
azimuthal and polar factors. -/
theorem rss_receive_sub_le (hφ : IsBearing bearing φ)
    (near : ‖y - polarRotation θ φ (onAxis r)‖ ≤ 6e-6) (hj : j < 2 * 𝐉) :
    letI drift := node_haze 𝐫 j + 1710 * node_top_order 𝐛 b + 1670
    rss (band b) (fun i =>
        letI m := node_order (node_list 𝐛) (i / 2)
        receive 𝐛 j (sourceWaves (node_number (node_first_node (node_bank_rule 𝐛) + j)) y) i -
          ∑ l ∈ range (2 * 𝐋), (blend 𝐫 n j l * blend 𝐚 k l m * cosine bearing m (i % 2)) •
            conj (storedWave 𝐛 (i / 2) l j)) ≤
      (node_frame 𝐛 b j * drift +
        node_frame (node_plate_view plate) b j * (0x100100000 + 2 * drift) : ℕ) / 2 ^ 61 := by
  have H := h.checks
  --> H : PlateChecks
  obtain ⟨radial, _, _, _⟩ := h.radial
  --> radial : 𝐫 < node_meshes;  points_le✝ : node_plate_rings plate ≤ node_mesh_points 𝐫
  --> lines_le✝ : 2 * 𝐋 ≤ node_mesh_lines 𝐫;  twins_le✝ : 𝐉 ≤ node_mesh_twins 𝐫
  obtain ⟨angular, _, lines, _⟩ := h.angular
  --> angular : 𝐚 < node_meshes;  points_le✝ : node_plate_angles plate + 4 ≤ node_mesh_points 𝐚
  --> lines : node_top_order 𝐛 b + 1 ≤ node_mesh_lines 𝐚;  twins_le✝ : 𝐋 ≤ node_mesh_twins 𝐚
  have inside := L.inside
  --> inside : n / 131072 + 4 ≤ node_plate_rings plate ∧ k / 131072 ≤ node_plate_angles plate
  have node := hj.trans_le h.twins_le
  --> node : j < node_nodes (node_bank_rule 𝐛)
  have own := H.frame h.receives h.band_lt node
  --> own : IsFrame 𝐛 b j 1 (↑(node_frame 𝐛 b j) / 2 ^ 29)
  have pos := H.number_pos h.isBank.rule node
  --> pos : 0 < node_number (node_first_node (node_bank_rule 𝐛) + j)
  set q := node_number (node_first_node (node_bank_rule 𝐛) + j)
  --> ⊢ (rss (band b) fun i => receive 𝐛 j (sourceWaves q y) i - …) ≤ …
  have number : node_mesh_number 𝐫 j = q := by
    rw [node_mesh_number, ite_eq_left h.is_radial, h.rule_eq]
  obtain ⟨small, error⟩ := H.le_haze (b := j) radial (by omega)
  --> small : ↑(node_haze 𝐫 j) ≤ 268435456
  --> error : (node_mesh_error 𝐫 j + if node_mesh_rule 𝐫 < node_rules then 35e-7 * node_mesh_number 𝐫 j else 0) ≤ ↑(node_haze 𝐫 j) / 2 ^ 32
  rw [ite_eq_left h.is_radial, number] at error
  -- The plate has no degrees from `2 𝐋` on. We charge those to the polar factor.
  --> error : node_mesh_error 𝐫 j + 35e-7 * q ≤ ↑(node_haze 𝐫 j) / 2 ^ 32
  let R l := if l < 2 * 𝐋 then blend 𝐫 n j l - meshFun 𝐫 j r l else 0
  let Θ l m := (if l < 2 * 𝐋 then blend 𝐚 k l m else 0) - meshFun 𝐚 l θ m
  have hR : rss (range (node_bank_degrees 𝐛)) R ≤ node_mesh_error 𝐫 j :=
    (rss_ite_le fun l hl => mem_range.2 (by omega)).trans
      (H.interpolate radial (by omega) (by omega) L.radius)
  have hΘ (l) : rss (range (node_top_order 𝐛 b + 1)) (Θ l) ≤
      viewError (node_plate_view plate) l := by
    by_cases hl : l < 2 * 𝐋 <;>
      simp only [Θ, viewError, ← node_plate_pairs.eq_1, hl, ite_true, ite_false]
    --> hl : l < 2 * 𝐋
    --> ⊢ (rss (range (node_top_order 𝐛 b + 1)) fun m => blend 𝐚 k l m - meshFun 𝐚 l θ m) ≤ ↑(node_haze 𝐚 l) / 2 ^ 32
    · grw [← (H.le_haze (b := l) angular (by omega)).2, ite_eq_right h.is_angular, add_zero]
      --> ⊢ (rss (range (node_top_order 𝐛 b + 1)) fun m => blend 𝐚 k l m - meshFun 𝐚 l θ m) ≤ node_mesh_error 𝐚 l
      exact (rss_subset (range_mono lines)).trans
        (H.interpolate angular (by omega) (by omega) L.angle)
    --> hl : ¬l < 2 * 𝐋
    --> ⊢ (rss (range (node_top_order 𝐛 b + 1)) fun m => 0 - meshFun 𝐚 l θ m) ≤ ↑4294967296 / 2 ^ 32
    · exact (rss_mono fun _ _ => by rw [zero_sub, norm_neg]).trans
        ((rss_meshFun_le _).trans (by norm_num))
  have hΦ (m) (hm : m ≤ node_top_order 𝐛 b) := ((rss_reIm _).trans_le (hφ m)).trans
    (show _ ≤ (1609 * node_top_order 𝐛 b + 1570 : ℝ) / 2 ^ 32 by gcongr)
  --> hΦ : ∀ m ≤ node_top_order 𝐛 b, (rss (range 2) fun x => (reIm x) (cis (↑m * φ) - phasor bearing m)) ≤ (1609 * ↑(node_top_order 𝐛 b) + 1570) / 2 ^ 32
  have long : rss (range (node_bank_degrees 𝐛)) (meshFun 𝐫 j r + R) ≤ 1 + node_haze 𝐫 j / 2 ^ 32 :=
    rss_le_add (rss_meshFun_le _) (hR.trans (by linarith)) fun _ _ => norm_add_le ..
  have wide (m) (hm : m ≤ node_top_order 𝐛 b) :=
    hφ.rss_le (hm.trans_lt (h.isBank.orders b h.band_lt).1)
  --> wide : ∀ m ≤ node_top_order 𝐛 b, rss (range 2) (cosine bearing m) ≤ 1 + 2e-4
  have harmonics (l) :=
    rss_meshFun_le (mesh := 𝐚) (b := l) (t := θ) (range (node_top_order 𝐛 b + 1))
  -- The receivers' own frame pays for the first three replacements, and the view's for the last.
  --> harmonics : ∀ (l : ℕ), rss (range (node_top_order 𝐛 b + 1)) (meshFun 𝐚 l θ) ≤ 1
  have first := rss_sub_le
    (own.rss_le (rss_sourceWaves_sub_le (q := q) y (polarRotation θ φ (onAxis r))))
    (own.factored_le hR harmonics fun m _ => ((rss_reIm _).trans (norm_cis (m * φ))).le)
  --> first : (rss (band b) fun i => receive 𝐛 j (sourceWaves q y - sourceWaves q ((polarRotation θ φ) (onAxis r))) i - receive 𝐛 j (factored R (fun l => meshFun 𝐚 l θ) fun m x => (reIm x) (cis (↑m * φ))) i) ≤ ↑(node_frame 𝐛 b j) / 2 ^ 29 * (0.58 * |q| * ‖y - (polarRotation θ φ) (onAxis r)‖) + ↑(node_frame 𝐛 b j) / 2 ^ 29 * (node_mesh_error 𝐫 j * 1)
  have second := rss_sub_le
    (own.factored_le (A := 1 + 1 / 16) (long.trans (by linarith)) harmonics hΦ)
    ((h.isBank.isFrame rfl h.band_lt node).factored_le long hΘ wide)
  --> second : (rss (band b) fun i => receive 𝐛 j (factored (meshFun 𝐫 j r + R) (fun l => meshFun 𝐚 l θ) fun m x => (reIm x) (cis (↑m * φ) - phasor bearing m)) i - receive 𝐛 j (factored (meshFun 𝐫 j r + R) Θ (cosine bearing)) i) ≤ ↑(node_frame 𝐛 b j) / 2 ^ 29 * ((1 + 1 / 16) * ((1609 * ↑(node_top_order 𝐛 b) + 1570) / 2 ^ 32)) + ↑(node_frame (node_plate_view plate) b j) / 2 ^ 29 * ((1 + ↑(node_haze 𝐫 j) / 2 ^ 32) * (1 + 2e-4))
  refine (rss_le_add first second fun i _ => (congrArg norm ?_).trans_le (norm_add_le ..)).trans ?_
  --> i : ℕ;  x✝ : i ∈ band b
  --> ⊢ … = receive 𝐛 j (sourceWaves q y - sourceWaves q ((polarRotation θ φ) (onAxis r))) i - receive 𝐛 j (factored R (fun l => meshFun 𝐚 l θ) fun m x => (reIm x) (cis (↑m * φ))) i + (receive 𝐛 j (factored (meshFun 𝐫 j r + R) (fun l => meshFun 𝐚 l θ) fun m x => (reIm x) (cis (↑m * φ) - phasor bearing m)) i - receive 𝐛 j (factored (meshFun 𝐫 j r + R) Θ (cosine bearing)) i)
  · have exact : sourceWaves q (polarRotation θ φ (onAxis r)) =
        factored (meshFun 𝐫 j r) (meshFun 𝐚 · θ) fun m e => reIm e (cis (m * φ)) :=
      funext fun _ => by
        --> x✝ : ℕ × ℕ
        --> ⊢ sourceWaves q ((polarRotation θ φ) (onAxis r)) x✝ = factored (meshFun 𝐫 j r) (fun x => meshFun 𝐚 x θ) (fun m e => (reIm e) (cis (↑m * φ))) x✝
        simp only [sourceWaves_polar, factored, meshFun, h.is_radial, h.is_angular,
          number, reIm_cis, ↓reduceIte]
    rw [receive_sub, exact, sub_sub, sub_add, sub_right_inj,
      ← inter_eq_right.2 (range_mono h.degrees_le), ← sum_ite_mem]
    --> ⊢ (∑ i_1 ∈ range (node_bank_degrees 𝐛), if i_1 ∈ range (2 * 𝐋) then (blend 𝐫 n j i_1 * blend 𝐚 k i_1 (node_order (node_list 𝐛) (i / 2)) * …) • (starRingEnd ℂ) (storedWave 𝐛 (i / 2) i_1 j) else 0) = receive 𝐛 j (factored (meshFun 𝐫 j r) (fun x => meshFun 𝐚 x θ) fun m e => (reIm e) (cis (↑m * φ))) i + … - …
    simp only [receive_factored, ← sum_add_distrib, ← sum_sub_distrib, Pi.add_apply,
      R, Θ, mem_range, map_sub, cosine]
    exact sum_congr rfl fun l _ => by split <;> module
  --> ⊢ ↑(node_frame 𝐛 b j) / 2 ^ 29 * (0.58 * |q| * ‖y - (polarRotation θ φ) (onAxis r)‖) + ↑(node_frame 𝐛 b j) / 2 ^ 29 * (node_mesh_error 𝐫 j * 1) + (↑(node_frame 𝐛 b j) / 2 ^ 29 * ((1 + 1 / 16) * ((1609 * ↑(node_top_order 𝐛 b) + 1570) / 2 ^ 32)) + ↑(node_frame (node_plate_view plate) b j) / 2 ^ 29 * ((1 + ↑(node_haze 𝐫 j) / 2 ^ 32) * (1 + 2e-4))) ≤ …
  · grw [near, abs_of_pos pos, le_sub_iff_add_le.2 error, ← sub_nonneg]
    --> ⊢ 0 ≤ … - (↑(node_frame 𝐛 b j) / 2 ^ 29 * (0.58 * q * 6e-6) + ↑(node_frame 𝐛 b j) / 2 ^ 29 * ((↑(node_haze 𝐫 j) / 2 ^ 32 - 35e-7 * q) * 1) + (↑(node_frame 𝐛 b j) / 2 ^ 29 * ((1 + 1 / 16) * ((1609 * ↑(node_top_order 𝐛 b) + 1570) / 2 ^ 32)) + ↑(node_frame (node_plate_view plate) b j) / 2 ^ 29 * ((1 + ↑(node_haze 𝐫 j) / 2 ^ 32) * (1 + 2e-4))))
    push_cast
    ring_nf
    --> ⊢ 0 ≤ ↑(node_frame 𝐛 b j) * (15 / 18446744073709551616) + ↑(node_frame 𝐛 b j) * ↑(node_top_order 𝐛 b) * (7 / 36893488147419103232) + ↑(node_frame 𝐛 b j) * q * (1 / 26843545600000000) + ↑(node_haze 𝐫 j) * … * (4999 / 11529215046068469760000) + ↑(node_top_order 𝐛 b) * ↑(node_frame (node_plate_view plate) b j) * (855 / 576460752303423488) + ↑(node_frame (node_plate_view plate) b j) * (30144147 / 360287970189639680000)
    positivity

omit L in
/-- **The error of a lookup**, for a whole band. -/
theorem rss_response_sub_le (sound : spoilt pair = 0) (S : IsSpot plate spot bearing y)
    (lt : flips < 4) :
    rss (band b) (fun i => flipped flips (response 𝐛 (platePulse plate) y i) -
        cosine bearing (node_order (node_list 𝐛) (i / 2)) (i % 2) • lookupValue
          (node_beam_gain (node_plate_beam plate)) (reading plate pair spot flips (i / 2))) ≤
      node_plate_error plate b / 2 ^ 58 + √(node_width b) * node_plate_noise plate := by
  obtain ⟨n, k, r, θ, φ, rfl, L, hφ, near⟩ := S
  --> n k : ℕ;  r θ φ : ℝ;  L : Locates plate n k r θ;  hφ : IsBearing bearing φ
  --> near : ‖y - (polarRotation θ φ) (onAxis r)‖ ≤ 6e-6
  --> ⊢ (rss (band b) fun i => … - … • lookupValue … (reading plate pair (spotAt plate n k) flips (i / 2))) ≤ …
  let m i := node_order (node_list 𝐛) (i / 2)
  let z i := cosine bearing (m i) (i % 2) • exposure plate n k (i / 2)
  refine rss_triangle (y := fun i => flipped flips (z i)) ?_ ?_
  swap
  --> ⊢ (rss (band b) fun i => (flipped flips) (z i) - …) ≤ …
  · -- The cosine and the sine of a mode share its rounding.
    have pos : 0 ≤ node_plate_noise plate := by
      unfold node_plate_noise; extract_lets; /-> ⊢ 0 ≤ 17e-11 * ↑(1 + node_grain plate) * ↑(node_beam_gain (node_plate_beam plate)) + (38e-8 * ↑pairs✝ + 36e-9 * ↑𝐉 * √↑pairs✝) / ↑(node_plate_zoom plate) -/ positivity
    obtain ⟨top, orders⟩ := h.isBank.orders b h.band_lt
    --> top : node_top_order 𝐛 b < 64
    --> orders : ∀ i < node_width b, node_order (node_list 𝐛) (mode_cut b + i) ≤ node_top_order 𝐛 b
    have both := rss_le_card (s := range (node_width b)) (by norm_num) fun j hj =>
      (norm_of_nonneg rss_nonneg).trans_le (hφ.rss_le ((orders j (mem_range.1 hj)).trans_lt top))
    --> both : (rss (range (node_width b)) fun j => rss (range 2) (cosine bearing (node_order (node_list 𝐛) (mode_cut b + j)))) ≤ (1 + 2e-4) * √↑(#(range (node_width b)))
    refine (rss_le_mul (a := 1.42 * (0.7 * node_plate_noise plate))
      (y := fun i => cosine bearing (m i) (i % 2)) (by positivity) fun i hi => ?_).trans ?_
    --> i : ℕ;  hi : i ∈ band b
    --> ⊢ ‖…‖ ≤ 1.42 * (0.7 * node_plate_noise plate) * ‖cosine bearing (m i) (i % 2)‖
    · grw [map_smul, ← smul_sub, norm_smul, norm_sub_rev,
        (h.near_reading L sound (by grind [band]) lt).2, mul_comm]
    --> ⊢ (1.42 * (0.7 * node_plate_noise plate) * rss (band b) fun i => cosine bearing (m i) (i % 2)) ≤ …
    rw [rss] at both ⊢
    --> both : √(∑ i ∈ range (node_width b), ‖rss (range 2) (cosine bearing (node_order (node_list 𝐛) (mode_cut b + i)))‖ ^ 2) ≤ …
    --> ⊢ … * √(∑ i ∈ band b, ‖cosine bearing (m i) (i % 2)‖ ^ 2) ≤ …
    simp only [norm_of_nonneg rss_nonneg, rss_sq, card_range] at both
    --> both : √(∑ x ∈ range (node_width b), ∑ i ∈ range 2, ‖cosine bearing (node_order (node_list 𝐛) (mode_cut b + x)) i‖ ^ 2) ≤ (1 + 2e-4) * √↑(node_width b)
    simp +contextual only [sum_band, sum_twins, m, ← add_assoc, ← mul_add, twin_eq]
    --> ⊢ … * √(∑ x ∈ range (node_width b), ∑ x_1 ∈ range 2, ‖cosine bearing (node_order (node_list 𝐛) (mode_cut b + x)) x_1‖ ^ 2) ≤ …
    grw [both]
    --> ⊢ … * ((1 + 2e-4) * √↑(node_width b)) ≤ …
    linarith [mul_nonneg (sqrt_nonneg (node_width b)) pos]
  --> ⊢ (rss (band b) fun i => … - (flipped flips) (z i)) ≤ …
  refine (rss_congr (y := fun i => response 𝐛 (platePulse plate) y i - z i)
    fun i _ => ?_).trans_le ?_
  --> i : ℕ;  x✝ : i ∈ band b  ⊢ ‖…‖ = ‖response 𝐛 (platePulse plate) y i - z i‖
  · rw [← map_sub, norm_map]
  -- The rest is a sum over the wave numbers, of which the plate omits the last.
  --> ⊢ (rss (band b) fun i => response 𝐛 (platePulse plate) y i - z i) ≤ ↑(node_plate_error plate b) / 2 ^ 58
  have nodes (i) : z i = ∑ j ∈ range (node_nodes (node_bank_rule 𝐛)),
      platePulse plate j *
        if j < 2 * 𝐉 then
          ∑ l ∈ range (2 * 𝐋), (blend 𝐫 n j l * blend 𝐚 k l (m i) * cosine bearing (m i) (i % 2)) •
            conj (storedWave 𝐛 (i / 2) l j)
        else 0 := by
    simp only [mul_ite, mul_zero, ← mem_range, sum_ite_mem,
      inter_eq_right.2 (range_mono h.twins_le), z, exposure, mul_sum, pulsed, Complex.real_smul]
    --> ⊢ ∑ x ∈ range (2 * 𝐋), ∑ i_1 ∈ range (2 * 𝐉), ↑(cosine bearing (m i) (i % 2)) * (↑(blend 𝐚 k x (node_order (node_list 𝐛) (i / 2))) * (↑(blend 𝐫 n i_1 x) * ((starRingEnd ℂ) (storedWave 𝐛 (i / 2) x i_1) * platePulse plate i_1))) = ∑ x ∈ range (2 * 𝐉), ∑ i_1 ∈ range (2 * 𝐋), platePulse plate x * (↑(blend 𝐫 n x i_1 * blend 𝐚 k i_1 (m i) * cosine bearing (m i) (i % 2)) * (starRingEnd ℂ) (storedWave 𝐛 (i / 2) i_1 x))
    exact sum_comm.trans (sum_congr rfl fun j _ => sum_congr rfl fun l _ => by push_cast; /-> j : ℕ;  x✝¹ : j ∈ range (2 * 𝐉);  l : ℕ;  x✝ : l ∈ range (2 * 𝐋)  ⊢ ↑(cosine bearing (m i) (i % 2)) * (↑(blend 𝐚 k l (node_order (node_list 𝐛) (i / 2))) * (↑(blend 𝐫 n j l) * ((starRingEnd ℂ) (storedWave 𝐛 (i / 2) l j) * platePulse plate j))) = platePulse plate j * (↑(blend 𝐫 n j l) * ↑(blend 𝐚 k l (m i)) * ↑(cosine bearing (m i) (i % 2)) * (starRingEnd ℂ) (storedWave 𝐛 (i / 2) l j)) -/ ring)
  simp only [nodes, response, ← sum_sub_distrib, ← mul_sub, node_plate_error, h.holds, and_self,
    ite_true, Nat.cast_sum, sum_div]
  refine rss_sum_le fun j hj => (rss_le_mul (by positivity) fun _ _ =>
    norm_mul_le_of_le (norm_centre_le_size _) le_rfl).trans ?_
  --> j : ℕ;  hj : j ∈ range (node_nodes (node_bank_rule 𝐛))  ⊢ (long)
  rw [Nat.cast_mul, show (2 : ℝ) ^ 58 = 2 ^ 29 * 2 ^ 29 by norm_num, mul_div_mul_comm]
  gcongr
  split_ifs with used
  --> used : j < 2 * 𝐉  ⊢ (long)
  · grw [h.rss_receive_sub_le L hφ near used, le_div_add_one (_ + _) 0x100000000,
      Nat.cast_succ (_ / _)]
    linarith
  --> used : ¬j < 2 * 𝐉
  --> ⊢ (rss (band b) fun i => receive 𝐛 j (sourceWaves (node_number (bankNode 𝐛 j)) y) i - 0) ≤ ↑(node_frame 𝐛 b j) / 2 ^ 29
  · simpa using (h.checks.frame h.receives h.band_lt (mem_range.1 hj)).rss_le (rss_sourceWaves_le y)

end IsPlate

end Jellium.Sharp.HigherOrder

end

end Jellium.Upper.Sharp.HigherOrder.Lookup

section Jellium.Upper.Sharp.HigherOrder.Beam

/-!
# The overlaps of a band with a function

We add up the lookups for all sources of a fit, each with the cosine of its azimuth.

A *beam* is a fit with a plate for each of its pulses (`Beams.py`). Its error has two parts. Each
band has its own from the tables and the plates (`IsBeam.exists_own`), while a whole group of bands
shares that from the misfit (`IsBeam.isFaint`).
-/

open Finset Numerics Jellium.Math Jellium.Kick Jellium.Dipoles Jellium.Sharp.LeadingOrder
open scoped ComplexConjugate ComplexInnerProductSpace

noncomputable section

namespace Jellium.Sharp.HigherOrder

/-- The word for the sum of `n` lookups `x`. If they are `turning`, we multiply them by lane `e` of
their phasors `z`. -/
def weightedWord (turning gain e : ℕ) (x z : ℕ → ℕ) (n : ℕ) : ℕ :=
  letI c s := if e = 0 then sea_half (z s) 0 else sea_half (z s) 1
  letI total p := ∑ s ∈ range n, sea_half (x s) p * c s
  if turning = 0 then node_summed gain n (∑ s ∈ range n, x s)
  else node_gathered gain n (∑ s ∈ range n, x s) (∑ s ∈ range n, c s) (total 0) (total 1)

/-- The checker has a separate formula for each common number of sources. -/
def byCount (word : ℕ → ℕ) (n : ℕ) : ℕ :=
  letI test := List.foldr fun k rest => if n = k then word k else rest
  if n < 5 then test (word 4) [1, 2, 3] else test (word n) [5, 6, 8, 10, 12, 16, 20, 24]

/-- The sum of `n` lookups `x`, each times the cosine (`e = 0`) or the sine (`e = 1`) in its phasor
`z`. The order `m = 0` needs no phasors. -/
def gatherWord (gain n m e : ℕ) (x z : ℕ → ℕ) : ℕ :=
  letI word turning := byCount (weightedWord turning gain e x z) n
  if m < e ∨ n = 0 then light_zero else if m = 0 then word 0 else word 1

variable {pair gain b c e i n s : ℕ} {spot bearing x : ℕ → ℕ}

theorem byCount_eq (h : n ≠ 0) (word : ℕ → ℕ) : byCount word n = word n := by
  have test (l) : List.foldr (fun k rest => if n = k then word k else rest) (word n) l = word n :=
    List.foldr_fixed' (by grind) l
  rw [byCount, test]
  --> ⊢ (if n < 5 then List.foldr (fun k rest => if n = k then word k else rest) (word 4) [1, 2, 3] else word n) = word n
  exact ite_eq_right_iff.2 fun _ => by interval_cases n <;> trivial

/-- We may count the sources backwards. -/
theorem gatherWord_reflect {m : ℕ} {y z w : ℕ → ℕ} (hx : ∀ s < n, x (n - 1 - s) = y s)
    (hz : ¬m = 0 → ∀ s < n, z (n - 1 - s) = w s) :
    gatherWord gain n m e x z = gatherWord gain n m e y w := by
  refine ite_congr rfl (fun _ => rfl) fun some => ite_congr rfl ?_ ?_ <;> intro order <;>
    simp only [byCount_eq (not_or.1 some).2, weightedWord, one_ne_zero, ↓reduceIte] <;> congr 1 <;>
    refine (sum_range_reflect ..).symm.trans (sum_congr rfl ?_) <;> simp +contextual [hx, hz, order]

/-- **The sum over up to 63 sources** is rounded once. -/
theorem rounds_gatherWord (few : n < 64) (hg : gain < 4096) (he : e < 2)
    (hx : ∀ s ∈ range n, ∀ p, sea_half (x s) p ≤ 2 ^ 26) (m : ℕ) :
    Rounds (gatherWord gain n m e x (node_phasor <| m * bearing ·))
      (∑ s ∈ range n, cosine (bearing s) m e • lookupValue gain (x s)) (1.42 * (1 / 64 + 0.5)) := by
  have halves (p) : sea_half (∑ s ∈ range n, x s) p = ∑ s ∈ range n, sea_half (x s) p := by
    simpa using half_sum (A := 1) (B := x) (n := n)
      ((sum_le_card_nsmul _ _ _ fun s hs => (one_mul _).trans_le (hx s hs 0)).trans_lt
        (by simp; omega)) p
  have pack (a : ℕ → ℕ) {z δ} (h : ∀ p < 2, Clips (a p) (reIm p z) δ) :=
    rounds_pack (z := z) (h 0 two_pos) (h 1 one_lt_two)
  --> pack : ∀ (a : ℕ → ℕ) {z : ℂ} {δ : ℝ}, (∀ p < 2, Clips (a p) ((reIm p) z) δ) → Rounds (light_pack (a 0) (a 1)) z (1.42 * δ)
  unfold gatherWord
  --> ⊢ Rounds (if m < e ∨ n = 0 then light_zero else if m = 0 then (fun turning => byCount (weightedWord turning gain e x …) n) 0 else (fun turning => byCount (weightedWord turning gain e x fun x => node_phasor (m * bearing x)) n) 1) … (1.42 * (1 / 64 + 0.5))
  split_ifs with none axis
  --> none : m < e ∨ n = 0
  --> ⊢ Rounds light_zero (∑ s ∈ range n, cosine (bearing s) m e • lookupValue gain (x s)) (1.42 * (1 / 64 + 0.5))
  · obtain rfl | ⟨rfl, rfl⟩ : n = 0 ∨ m = 0 ∧ e = 1 := by omega
    --> ⊢ Rounds light_zero (∑ s ∈ range 0, cosine (bearing s) m e • lookupValue gain (x s)) (1.42 * (1 / 64 + 0.5))
    all_goals norm_num [Rounds, phasor]
  --> none : ¬(m < e ∨ n = 0);  axis : m = 0  ⊢ Rounds (… 0) … (1.42 * (1 / 64 + 0.5))
  all_goals simp only [byCount_eq (not_or.1 none).2, weightedWord, one_ne_zero, ↓reduceIte]
  --> ⊢ Rounds (node_summed gain n (∑ s ∈ range n, x s)) … (1.42 * (1 / 64 + 0.5))
  · refine pack (fun p => synth_round (_ * sea_half _ p) _ _) fun p hp => clips_round (by simp) ?_
    --> p : ℕ;  hp : p < 2
    --> ⊢ |(↑(gain * sea_half (∑ s ∈ range n, x s) p) - ↑(33554432 * n * gain)) / ↑8 - 2 ^ 29 * (reIm p) …| ≤ 1 / 64
    obtain rfl : e = 0 := by omega
    --> ⊢ |… - 2 ^ 29 * (reIm p) (∑ s ∈ range n, cosine (bearing s) m 0 • lookupValue gain (x s))| ≤ 1 / 64
    simp only [cosine, phasor, axis, ite_true, reIm_zero, Complex.one_re, one_smul, map_sum,
      reIm_lookupValue hp, halves, ← mul_sum, sum_sub_distrib, sum_const, card_range, nsmul_eq_mul]
    --> ⊢ |(↑(gain * ∑ s ∈ range n, sea_half (x s) p) - ↑(33554432 * n * gain)) / ↑8 - 2 ^ 29 * (↑gain / 2 ^ 32 * (∑ x_1 ∈ range n, ↑(sea_half (x x_1) p) - ↑n * 2 ^ 25))| ≤ 1 / 64
    push_cast
    --> ⊢ |(↑gain * … - 33554432 * ↑n * ↑gain) / 8 - 2 ^ 29 * (↑gain / 2 ^ 32 * (∑ x_1 ∈ range n, ↑(sea_half (x x_1) p) - ↑n * 2 ^ 25))| ≤ 1 / 64
    exact abs_le.2 ⟨by linarith, by linarith⟩
  -- Otherwise both factors have offsets, which the two plain sums remove.
  --> axis : ¬m = 0  ⊢ (long)
  simp only [← apply_ite (sea_half _), show (if e = 0 then 0 else 1) = e by split <;> omega]
  --> ⊢ Rounds (node_gathered gain n (∑ s ∈ range n, x s) (∑ x ∈ range n, sea_half (node_phasor (m * bearing x)) e) (∑ x_1 ∈ range n, sea_half (x x_1) 0 * sea_half (node_phasor (m * bearing x_1)) e) (∑ x_1 ∈ range n, sea_half (x x_1) 1 * sea_half (node_phasor (m * bearing x_1)) e)) … (1.42 * (1 / 64 + 0.5))
  let c s := sea_half (node_phasor (m * bearing s)) e
  let total p := 0x2000000 * ∑ s ∈ range n, c s + 0x80000000 * sea_half (∑ s ∈ range n, x s) p -
    ∑ s ∈ range n, sea_half (x s) p * c s
  refine pack (fun p => synth_round (_ * (total p / _)) _ _) fun p hp => clips_round (by simp) ?_
  --> p : ℕ;  hp : p < 2
  --> ⊢ |(↑(gain * (total p / 16384)) - ↑(4398046511104 * n * gain)) / ↑524288 - 2 ^ 29 * (reIm p) …| ≤ 1 / 64
  have exact : (gain * total p : ℝ) = ∑ s ∈ range n,
      (2 ^ 56 * gain + 2 ^ 62 * reIm p (cosine (bearing s) m e • lookupValue gain (x s))) := by
    simp only [total, halves, mul_sum, ← sum_add_distrib]
    --> ⊢ ↑gain * ↑(∑ x_1 ∈ range n, (33554432 * c x_1 + 2147483648 * sea_half (x x_1) p) - ∑ s ∈ range n, sea_half (x s) p * c s) = …
    rw [Nat.cast_sub (sum_le_sum fun s hs => ?_), Nat.cast_sum, Nat.cast_sum, ← sum_sub_distrib,
      mul_sum]
    --> ⊢ ∑ i ∈ range n, ↑gain * (↑(33554432 * c i + 2147483648 * sea_half (x i) p) - ↑(sea_half (x i) p * c i)) = …
    · refine sum_congr rfl fun s _ => ?_
      --> s : ℕ;  x✝ : s ∈ range n
      --> ⊢ ↑gain * (↑(33554432 * c s + 2147483648 * sea_half (x s) p) - ↑(sea_half (x s) p * c s)) = 2 ^ 56 * ↑gain + …
      rw [map_smul, reIm_lookupValue hp, cosine, phasor, ite_eq_right axis, reIm_phasorValue he]
      --> ⊢ … = 2 ^ 56 * ↑gain + 2 ^ 62 * (2 - ↑(sea_half (node_phasor (m * bearing s)) e) / 2 ^ 30) • (↑gain / 2 ^ 32 * (↑(sea_half (x s) p) - 2 ^ 25))
      push_cast [c, smul_eq_mul]
      --> ⊢ ↑gain * (33554432 * … + 2147483648 * ↑(sea_half (x s) p) - ↑(sea_half (x s) p) * ↑(sea_half (node_phasor (m * bearing s)) e)) = 2 ^ 56 * ↑gain + 2 ^ 62 * ((2 - ↑(sea_half (node_phasor (m * bearing s)) e) / 2 ^ 30) * …)
      ring
    --> s : ℕ;  hs : s ∈ range n  ⊢ sea_half (x s) p * c s ≤ 33554432 * c s + 2147483648 * sea_half (x s) p
    · nlinarith only [(near_phasor (m * bearing s)).1 e he, hx s hs p]
  obtain ⟨lo, hi⟩ := Sea.div_bounds (total p) (d := 0x4000) (by simp)
  --> lo : ↑16384 * ↑(total p / 16384) ≤ ↑(total p);  hi : ↑(total p) < ↑16384 * (↑(total p / 16384) + 1)
  rw [sum_add_distrib, sum_const, card_range, nsmul_eq_mul, ← mul_sum, ← map_sum] at exact
  --> exact : ↑gain * ↑(total p) = ↑n * (2 ^ 56 * ↑gain) + 2 ^ 62 * (reIm p) (∑ x_1 ∈ range n, cosine (bearing x_1) m e • lookupValue gain (x x_1))
  rify at hg
  --> hg : ↑gain < 4096
  push_cast [abs_le] at lo hi ⊢
  --> lo : 16384 * ↑(total p / 16384) ≤ ↑(total p);  hi : ↑(total p) < 16384 * (↑(total p / 16384) + 1)
  --> ⊢ -(1 / 64) ≤ (↑gain * ↑(total p / 16384) - 4398046511104 * ↑n * ↑gain) / 524288 - … ∧ (↑gain * ↑(total p / 16384) - 4398046511104 * ↑n * ↑gain) / 524288 - 2 ^ 29 * (reIm p) (∑ s ∈ range n, cosine (bearing s) m e • lookupValue gain (x s)) ≤ 1 / 64
  constructor <;> nlinarith only [exact, lo, hi, hg, gain.cast_nonneg (α := ℝ)]

variable (beam : ℕ)

local notation "𝐛" => node_beam_bank beam
local notation "𝐟" => node_beam_fit beam

/-- The word for the overlap of the receiver at place `i` with the beam's sender, from the spots and
the bearings of the sources. -/
def tileWord (pair : ℕ) (spot bearing : ℕ → ℕ) (i : ℕ) : ℕ :=
  letI m := node_order (node_list 𝐛) (i / 2)
  gatherWord (node_beam_gain beam) (node_sources 𝐟) m (i % 2)
    (fun s => reading (node_ray beam s) pair (spot s) (node_flips 𝐟 s) (i / 2))
    (node_phasor <| m * bearing ·)

/-- The beam sends the function at place `c` to band `b`, with the plates of this pair of shells. -/
structure IsBeam (pair b c : ℕ) : Prop where
  checks : PlateChecks
  isFit : IsFit 𝐟 c
  serves : node_beam_low beam ≤ b ∧ b < node_beam_high beam
  receives : 𝐛 < node_receivers
  rule_eq : node_bank_rule (node_fit_bank 𝐟) = node_bank_rule 𝐛
  band_lt : b < node_bank_bands 𝐛
  gain_lt : node_beam_gain beam < 4096
  /-- Only real receivers can use images. -/
  real : node_fit_images 𝐟 = 0 ∨ node_list 𝐛 % 9 < 2
  orders : node_top_order 𝐛 b ≤ node_beam_orders beam
  /-- Neither of its errors is so large that the checker has cut it off. -/
  small : ∀ k < 2, node_beam_error beam b k < 0x400000000
  plates : ∀ r < node_fit_rings 𝐟,
    letI plate := node_beam_plate beam + r
    IsPlate plate pair b ∧ node_plate_bank plate = 𝐛 ∧ node_plate_beam plate = beam

variable {beam}

/-- The checks on a beam, and those of a recipe that uses it, give all these properties. -/
theorem PlateChecks.isBeam (H : PlateChecks) (holds : node_beam_holds beam = 1)
    (mem : node_first_plate pair ≤ node_beam_plate beam ∧
      node_beam_plate beam + node_fit_rings 𝐟 ≤ node_first_plate (pair + 1))
    (hb : node_beam_low beam ≤ b ∧ b < node_beam_high beam)
    (sends : node_fit_mode 𝐟 = c / 2 ∧ c % 2 ≤ node_order (node_list (node_fit_bank 𝐟)) (c / 2)) :
    IsBeam beam pair b c := by
  obtain ⟨receives, fit, rule, high, gain, real, bands, plates⟩ := of_holds holds
  --> receives : 𝐛 < node_receivers;  fit : 𝐟 < node_fits
  --> rule : node_bank_rule (node_fit_bank 𝐟) = node_bank_rule 𝐛
  --> high : node_beam_high beam ≤ node_bank_bands 𝐛;  gain : node_beam_gain beam < 4096
  --> real : node_fit_images 𝐟 = 0 ∨ node_list 𝐛 % 9 < 2
  --> bands : ∀ b < node_beam_high beam, node_top_order 𝐛 b ≤ node_beam_orders beam ∧ ∀ joint < 2, node_beam_error beam b joint < 17179869184
  --> plates : ∀ r < node_fit_rings 𝐟, node_beam_plate beam + r < node_plates ∧ node_plate_beam (node_beam_plate beam + r) = beam ∧ node_plate_bank (node_beam_plate beam + r) = 𝐛
  obtain ⟨orders, small⟩ := bands b hb.2
  --> orders : node_top_order 𝐛 b ≤ node_beam_orders beam
  --> small : ∀ joint < 2, node_beam_error beam b joint < 17179869184
  refine ⟨H, H.isFit fit sends.1 sends.2, hb, receives, rule, hb.2.trans_le high, gain, real,
    orders, small, fun r hr => ?_⟩
  --> r : ℕ;  hr : r < node_fit_rings 𝐟
  --> ⊢ IsPlate (node_beam_plate beam + r) pair b ∧ node_plate_bank (node_beam_plate beam + r) = 𝐛 ∧ node_plate_beam (node_beam_plate beam + r) = beam
  obtain ⟨lt, own, bank⟩ := plates r hr
  --> lt : node_beam_plate beam + r < node_plates;  own : node_plate_beam (node_beam_plate beam + r) = beam
  --> bank : node_plate_bank (node_beam_plate beam + r) = 𝐛
  refine ⟨H.isPlate lt (by omega) ?_, bank, own⟩
  --> ⊢ node_plate_low (node_beam_plate beam + r) ≤ b ∧ b < node_plate_high (node_beam_plate beam + r)
  simpa only [node_plate_low, node_plate_high, own] using hb

namespace IsBeam

variable {V W : ℕ → Orbital} {g : RigidMotion} (h : IsBeam beam pair b c)
include h

theorem order_le (hn : n < node_width b) :
    node_order (node_list 𝐛) (mode_cut b + n) ≤ min 63 (node_beam_orders beam) :=
  have ⟨top, le⟩ := (h.checks.isReceiver h.receives).orders b h.band_lt
  (le n hn).trans (le_min (by omega) h.orders)

/-- The checker's two integers bound a band's own error and the shared one. -/
theorem le_error {k : ℕ} (hk : k < 2) :
    (if k = 0 then node_beam_blur beam b else node_norm 𝐛 b * node_misfit 𝐟 0) ≤
      node_beam_error beam b k / 2 ^ 29 := by
  have small := h.small k hk
  --> small : node_beam_error beam b k < 17179869184
  rw [node_beam_error, ite_eq_left h.serves] at small ⊢
  --> small : light_slip (min 4 ((if k = 0 then node_beam_blur beam b else node_norm 𝐛 b * node_misfit 𝐟 0) / 8)) < 17179869184
  --> ⊢ … ≤ ↑(light_slip (min 4 ((if k = 0 then node_beam_blur beam b else node_norm 𝐛 b * node_misfit 𝐟 0) / 8))) / 2 ^ 29
  generalize ite (k = 0) (node_beam_blur beam b) _ = t at small
  --> t : ℝ;  small : light_slip (min 4 (t / 8)) < 17179869184
  --> ⊢ t ≤ ↑(light_slip (min 4 (t / 8))) / 2 ^ 29
  rify at small
  --> small : ↑(light_slip (min 4 (t / 8))) < 17179869184
  have le := le_slip (t := min 4 (t / 8)) (min_le_of_left_le (by norm_num))
  --> le : min 4 (t / 8) ≤ ↑(light_slip (min 4 (t / 8))) / 2 ^ 32
  cases min_le_iff.1 le <;> linarith

/-- Each source has the plate of its ring. -/
theorem ray (hs : s < node_sources 𝐟) :
    IsPlate (node_ray beam s) pair b ∧ node_plate_bank (node_ray beam s) = 𝐛 ∧
    node_plate_beam (node_ray beam s) = beam ∧
    sourcePulse 𝐟 s = (flipped (node_flips 𝐟 s) <| platePulse (node_ray beam s) ·) ∧
    (2 ≤ node_flips 𝐟 s → node_list 𝐛 % 9 < 2) := by
  have real := h.real
  --> real : node_fit_images 𝐟 = 0 ∨ node_list 𝐛 % 9 < 2
  have ring := Nat.div_lt_of_lt_mul (hs.trans_eq (mul_comm ..))
  --> ring : s / node_fit_points 𝐟 < node_fit_rings 𝐟 + node_fit_images 𝐟
  have images := h.isFit.images_le
  --> images : node_fit_images 𝐟 ≤ node_fit_rings 𝐟
  have mem : node_source_ring 𝐟 s < _ := Nat.mod_lt _ (by have := ring.pos; /-> this : 0 < node_fit_rings 𝐟 + node_fit_images 𝐟  ⊢ 0 < node_fit_rings 𝐟 -/ omega)
  --> mem : node_source_ring 𝐟 s < node_fit_rings 𝐟
  obtain ⟨plate, bank, own⟩ := h.plates _ mem
  --> plate : IsPlate (node_beam_plate beam + node_source_ring 𝐟 s) pair b
  --> bank : node_plate_bank (node_beam_plate beam + node_source_ring 𝐟 s) = 𝐛
  --> own : node_plate_beam (node_beam_plate beam + node_source_ring 𝐟 s) = beam
  refine ⟨plate, bank, own, ?_, by clear * - real ring; /-> ⊢ 2 ≤ node_flips 𝐟 s → node_list 𝐛 % 9 < 2 -/ grind [node_flips]⟩
  --> ⊢ sourcePulse 𝐟 s = fun x => (flipped (node_flips 𝐟 s)) (platePulse (node_ray beam s) x)
  simp only [platePulse, node_plate_pulse, node_ray, own, Nat.add_sub_cancel_left]
  --> ⊢ sourcePulse 𝐟 s = fun x => (flipped (node_flips 𝐟 s)) (centre (node_pulse (node_ring_pulse (node_first_ring 𝐟 + node_source_ring 𝐟 s) + x)))
  rfl

/-- The misfit of the beam, for this band and the rest of its group. -/
theorem isFaint (hn : n ≤ node_bank_bands 𝐛) (hb : b < n) (g : RigidMotion) :
    IsFaint (node_list 𝐛) n b (unfitted 𝐛 𝐟 c g) (node_beam_error beam b 1 / 2 ^ 29) :=
  (h.isFit.isFaint h.receives h.rule_eq hn hb g).mono (h.le_error one_lt_two)

/-- **The words of a band.** Apart from the misfit, they have the errors of the tables, of the
lookups and of the last rounding. -/
theorem exists_own (hV : Lists 𝐛 V) (hW : Lists (node_fit_bank 𝐟) W) (hg : ‖g 0‖ ≤ node_reach)
    (sound : spoilt pair = 0)
    (spots : ∀ s < node_sources 𝐟,
      letI y := g (sourcePlace 𝐟 (c % 2) s)
      IsSpot (node_ray beam s) (spot s) (bearing s) (if node_flips 𝐟 s < 2 then y else -y)) :
    ∃ own : ℕ → ℝ, rss (band b) own ≤ node_beam_error beam b 0 / 2 ^ 29 ∧
      ∀ i ∈ band b, ‖⟪V i, transport g (W c)⟫‖ ≤ 3.9 →
        ‖⟪V i, transport g (W c)⟫ - centre (tileWord beam pair spot bearing i)‖ ≤
          own i + ‖unfitted 𝐛 𝐟 c g i‖ := by
  let z i := ∑ s ∈ range (node_sources 𝐟),
    cosine (bearing s) (node_order (node_list 𝐛) (i / 2)) (i % 2) • lookupValue
      (node_beam_gain beam) (reading (node_ray beam s) pair (spot s) (node_flips 𝐟 s) (i / 2))
  refine ⟨fun i => ‖⟪V i, transport g (W c)⟫ - (unfitted 𝐛 𝐟 c g i + z i)‖ + 1.4e-9, ?_,
    fun i hi small => ?_⟩
  swap
  --> i : ℕ;  hi : i ∈ band b;  small : ‖⟪V i, (transport g) (W c)⟫‖ ≤ 3.9
  --> ⊢ … ≤ (fun i => ‖⟪V i, (transport g) (W c)⟫ - (unfitted 𝐛 𝐟 c g i + z i)‖ + 14e-10) i + ‖unfitted 𝐛 𝐟 c g i‖
  · have rounds : Rounds (tileWord beam pair spot bearing i) (z i) _ :=
      rounds_gatherWord h.isFit.few h.gain_lt (i.mod_lt two_pos) (fun s hs =>
        have ⟨_, _, _, _, _, e, L, _⟩ := spots s (mem_range.1 hs)
        e ▸ ((h.ray (mem_range.1 hs)).1.near_reading L sound (by clear * - hi; /-> ⊢ 2 * (i / 2) ∈ band b -/ grind [band])
          (flips_lt ..)).1) _
    --> rounds : Rounds (tileWord beam pair spot bearing i) (z i) (1.42 * (1 / 64 + 0.5))
    grw [rounds (.inr small), norm_le_norm_sub_add _ (unfitted 𝐛 𝐟 c g i),
      ← sub_add_eq_sub_sub_swap]
    --> ⊢ … + ‖unfitted 𝐛 𝐟 c g i‖ + 1.42 * (1 / 64 + 0.5) / 2 ^ 29 ≤ (fun i => ‖⟪V i, (transport g) (W c)⟫ - (unfitted 𝐛 𝐟 c g i + z i)‖ + 14e-10) i + ‖unfitted 𝐛 𝐟 c g i‖
    linarith
  -- The exact sum `z` of the lookups has the errors of the tables and of each source's plate.
  --> ⊢ (rss (band b) fun i => ‖⟪V i, (transport g) (W c)⟫ - (unfitted 𝐛 𝐟 c g i + z i)‖ + 14e-10) ≤ …
  grw [← h.le_error two_pos]
  --> ⊢ … ≤ if 0 = 0 then node_beam_blur beam b else node_norm 𝐛 b * node_misfit 𝐟 0
  have tables := h.isFit.rss_overlap_sub_le h.receives h.rule_eq h.band_lt hV hW hg
  --> tables : (rss (band b) fun i => ⟪V i, (transport g) (W c)⟫ - (unfitted 𝐛 𝐟 c g i + ∑ s ∈ range (node_sources 𝐟), response 𝐛 (sourcePulse 𝐟 s) (g (sourcePlace 𝐟 (c % 2) s)) i)) ≤ node_gap 𝐛 b (node_fit_bank 𝐟) (node_fit_band 𝐟) + node_rounding 𝐛 b * node_misfit 𝐟 1
  refine (rss_le_add (rss_triangle tables
      (b := ∑ s ∈ range (node_sources 𝐟), (node_plate_error (node_ray beam s) b / 2 ^ 58 +
        √(node_width b) * node_plate_noise (node_ray beam s))) ?_)
    (rss_le_card (x := fun _ => (1.4e-9 : ℝ)) (norm_nonneg _) fun _ _ => le_rfl)
    fun _ _ => norm_add_le_of_le (norm_norm _).le le_rfl).trans_eq ?_
  --> ⊢ (rss (band b) fun i => unfitted 𝐛 𝐟 c g i + ∑ s ∈ range (node_sources 𝐟), response 𝐛 (sourcePulse 𝐟 s) (g (sourcePlace 𝐟 (c % 2) s)) i - (unfitted 𝐛 𝐟 c g i + z i)) ≤ ∑ s ∈ range (node_sources 𝐟), (↑(node_plate_error (node_ray beam s) b) / 2 ^ 58 + √↑(node_width b) * node_plate_noise (node_ray beam s))
  · simp only [add_sub_add_left_eq_sub, z, ← sum_sub_distrib]
    --> ⊢ (rss (band b) fun i => ∑ x ∈ range (node_sources 𝐟), (response 𝐛 (sourcePulse 𝐟 x) (g (sourcePlace 𝐟 (c % 2) x)) i - cosine (bearing x) (node_order (node_list 𝐛) (i / 2)) (i % 2) • lookupValue (node_beam_gain beam) (reading (node_ray beam x) pair (spot x) (node_flips 𝐟 x) (i / 2)))) ≤ …
    refine rss_sum_le fun s hs => ?_
    --> s : ℕ;  hs : s ∈ range (node_sources 𝐟)
    --> ⊢ (rss (band b) fun i => response 𝐛 (sourcePulse 𝐟 s) (g (sourcePlace 𝐟 (c % 2) s)) i - cosine (bearing s) (node_order (node_list 𝐛) (i / 2)) (i % 2) • lookupValue (node_beam_gain beam) (reading (node_ray beam s) pair (spot s) (node_flips 𝐟 s) (i / 2))) ≤ … + …
    obtain ⟨plate, bank, own, pulse, real⟩ := h.ray (mem_range.1 hs)
    --> plate : IsPlate (node_ray beam s) pair b;  bank : node_plate_bank (node_ray beam s) = 𝐛
    --> own : node_plate_beam (node_ray beam s) = beam
    --> pulse : sourcePulse 𝐟 s = fun x => (flipped (node_flips 𝐟 s)) (platePulse (node_ray beam s) x)
    --> real : 2 ≤ node_flips 𝐟 s → node_list 𝐛 % 9 < 2
    grw [← plate.rss_response_sub_le sound (spots s (mem_range.1 hs)) (flips_lt 𝐟 s)]
    exact rss_mono fun i hi => by
      --> i : ℕ;  hi : i ∈ band b  ⊢ (long)
      rw [pulse, bank, own, h.checks.response_flipped h.receives h.band_lt hi (flips_lt ..) real]
  --> ⊢ node_gap 𝐛 b (node_fit_bank 𝐟) (node_fit_band 𝐟) + node_rounding 𝐛 b * node_misfit 𝐟 1 + ∑ s ∈ range (node_sources 𝐟), (↑(node_plate_error (node_ray beam s) b) / 2 ^ 58 + √↑(node_width b) * node_plate_noise (node_ray beam s)) + ‖14e-10‖ * √↑(#(band b)) = …
  · norm_num [node_beam_blur, card_band]

end IsBeam

end Jellium.Sharp.HigherOrder

end

end Jellium.Upper.Sharp.HigherOrder.Beam

section Jellium.Upper.Sharp.HigherOrder.Family

/-!
# The functions that the banks stand for

We combine the two signs of each order into a cosine and a sine, so that the azimuth of a source
enters only through real factors. This mixing is unitary, and stays within a band.

The first half shows that the banks' tables are close to these functions (`ShellChecks.lists`). The
second half writes the amplitude of a dipole at any place as `op = damp * bare`. Here `damp`
multiplies each mode by its strength, and `bare` is a contraction (`Family.Valid.norm_bare_le`). So
Bessel's inequality bounds the coordinates of `bare v` that we don't compute, and the strengths make
them smaller still.
-/

open Finset Numerics Jellium.Math Jellium.Kick Jellium.Dipoles Jellium.Sharp.Sea
  Jellium.Sharp.LeadingOrder
open Complex (I)
open scoped ComplexConjugate ComplexInnerProductSpace

noncomputable section

namespace Jellium.Sharp.HigherOrder

variable {E F : Type*} [AddCommGroup E] [Module ℂ E] [AddCommGroup F] [Module ℂ F]
  {bank a b c f i k l m n t : ℕ}

/-- Turns the two places of each mode of family `f` into a cosine and a sine. -/
def mix (f : ℕ) (x : ℕ → E) (i : ℕ) : E :=
  if mode_order f (i / 2) = 0 then x i else
    (√2 / 2 * (-I) ^ (i % 2)) • (x (2 * (i / 2)) + (-1 : ℂ) ^ (i % 2) • x (2 * (i / 2) + 1))

theorem map_mix {L : E → F} (h : IsLinearMap ℂ L) (x : ℕ → E) (i : ℕ) :
    L (mix f x i) = mix f (fun j => L (x j)) i := by
  simp only [mix, apply_ite L, h.map_add, h.map_smul]

theorem inner_mix (x : ℕ → Orbital) (v : Orbital) : ⟪mix f x i, v⟫ = conj (mix f (⟪v, x ·⟫) i) := by
  rw [← inner_conj_symm, map_mix (L := (⟪v, ·⟫)) (innerₛₗ ℂ v).isLinear]

theorem root_two_sq : (√2 : ℂ) ^ 2 = 2 := mod_cast Real.sq_sqrt zero_le_two

/-- The mixing is unitary. -/
theorem sum_mix (f a b : ℕ) (x : ℕ → ℂ) (y : ℕ → E) :
    ∑ i ∈ Ico (2 * a) (2 * b), conj (mix f x i) • mix f y i =
      ∑ i ∈ Ico (2 * a) (2 * b), conj (x i) • y i := by
  simp only [sum_Ico_eq_sum_range, ← Nat.mul_sub, sum_twins, ← add_assoc, ← mul_add]
  --> ⊢ ∑ x_1 ∈ range (b - a), ∑ x_2 ∈ range 2, (starRingEnd ℂ) (mix f x (2 * (a + x_1) + x_2)) • mix f y (2 * (a + x_1) + x_2) = ∑ x_1 ∈ range (b - a), ∑ x_2 ∈ range 2, (starRingEnd ℂ) (x (2 * (a + x_1) + x_2)) • y (2 * (a + x_1) + x_2)
  refine sum_congr rfl fun j _ => ?_
  --> j : ℕ;  x✝ : j ∈ range (b - a)
  --> ⊢ ∑ x_1 ∈ range 2, (starRingEnd ℂ) (mix f x (2 * (a + j) + x_1)) • mix f y (2 * (a + j) + x_1) = ∑ x_1 ∈ range 2, (starRingEnd ℂ) (x (2 * (a + j) + x_1)) • y (2 * (a + j) + x_1)
  simp +contextual only [mix, twin_eq]
  --> ⊢ (∑ x_1 ∈ range 2, (starRingEnd ℂ) (if mode_order f (a + j) = 0 then x (2 * (a + j) + x_1) else (↑√2 / 2 * (-I) ^ x_1) • (x (2 * (a + j)) + (-1) ^ x_1 • x (2 * (a + j) + 1))) • if mode_order f (a + j) = 0 then y (2 * (a + j) + x_1) else (↑√2 / 2 * (-I) ^ x_1) • (y (2 * (a + j)) + (-1) ^ x_1 • y (2 * (a + j) + 1))) = …
  split_ifs
  --> h✝ : mode_order f (a + j) = 0
  --> ⊢ … = ∑ x_1 ∈ range 2, (starRingEnd ℂ) (x (2 * (a + j) + x_1)) • y (2 * (a + j) + x_1)
  · rfl
  --> h✝ : ¬mode_order f (a + j) = 0
  --> ⊢ ∑ x_1 ∈ range 2, (starRingEnd ℂ) ((↑√2 / 2 * (-I) ^ x_1) • …) • … = …
  simp [sum_range_succ, map_ofNat]
  match_scalars <;> grind [root_two_sq, Complex.I_sq]

/-- The mixing keeps any weighted sum of squares, if the two places of a mode have the same
weight. -/
theorem sum_sq_mix (f a b : ℕ) (w : ℕ → ℝ) (χ : ℕ → Orbital) (v : Orbital) :
    ∑ i ∈ Ico (2 * a) (2 * b), w (i / 2) * ‖⟪mix f χ i, v⟫‖ ^ 2 =
      ∑ i ∈ Ico (2 * a) (2 * b), w (i / 2) * ‖⟪χ i, v⟫‖ ^ 2 := by
  have pull (x : ℕ → ℂ) (i) : mix f (fun j => w (j / 2) * x j) i = w (i / 2) * mix f x i := by
    unfold mix
    --> ⊢ (if mode_order f (i / 2) = 0 then (fun j => ↑(w (j / 2)) * x j) i else (↑√2 / 2 * (-I) ^ (i % 2)) • ((fun j => ↑(w (j / 2)) * x j) (2 * (i / 2)) + (-1) ^ (i % 2) • (fun j => ↑(w (j / 2)) * x j) (2 * (i / 2) + 1))) = ↑(w (i / 2)) * if mode_order f (i / 2) = 0 then x i else (↑√2 / 2 * (-I) ^ (i % 2)) • (x (2 * (i / 2)) + (-1) ^ (i % 2) • x (2 * (i / 2) + 1))
    split <;> simp [Nat.mul_add_div]
    --> h✝ : ¬mode_order f (i / 2) = 0
    --> ⊢ ↑√2 / 2 * (-I) ^ (i % 2) * (↑(w (i / 2)) * x (2 * (i / 2)) + (-1) ^ (i % 2) * (↑(w (i / 2)) * x (2 * (i / 2) + 1))) = ↑(w (i / 2)) * (↑√2 / 2 * (-I) ^ (i % 2) * (x (2 * (i / 2)) + (-1) ^ (i % 2) * x (2 * (i / 2) + 1)))
    ring
  have := sum_mix f a b (⟪v, χ ·⟫) fun i => w (i / 2) * ⟪v, χ i⟫
  --> this : ∑ i ∈ Ico (2 * a) (2 * b), (starRingEnd ℂ) (mix f (fun x => ⟪v, χ x⟫) i) • mix f (fun i => ↑(w (i / 2)) * ⟪v, χ i⟫) i = ∑ i ∈ Ico (2 * a) (2 * b), (starRingEnd ℂ) ⟪v, χ i⟫ • (↑(w (i / 2)) * ⟪v, χ i⟫)
  simp only [pull, smul_eq_mul, mul_left_comm (conj _), Complex.conj_mul'] at this
  --> this : ∑ x ∈ Ico (2 * a) (2 * b), ↑(w (x / 2)) * ↑‖mix f (fun x => ⟪v, χ x⟫) x‖ ^ 2 = ∑ x ∈ Ico (2 * a) (2 * b), ↑(w (x / 2)) * ↑‖⟪v, χ x⟫‖ ^ 2
  simp only [inner_mix, Complex.norm_conj, norm_inner_symm (χ _)]
  --> ⊢ ∑ x ∈ Ico (2 * a) (2 * b), w (x / 2) * ‖mix f (fun x => ⟪v, χ x⟫) x‖ ^ 2 = ∑ x ∈ Ico (2 * a) (2 * b), w (x / 2) * ‖⟪v, χ x⟫‖ ^ 2
  exact mod_cast this

/-- A mode is as long as its mirror image, so their cosine and sine are orthogonal. -/
theorem _root_.Jellium.Sharp.HasModes.inner_mix {χ : ℕ → Orbital} (h : HasModes f χ) (i j : ℕ) :
    ⟪mix f χ i, mix f χ j⟫ = ⟪χ i, χ j⟫ := by
  have zero {i j} (ne : i ≠ j) : ⟪χ i, χ j⟫ = 0 := h.orthogonal ne
  by_cases same : i / 2 = j / 2
  swap
  --> same : ¬i / 2 = j / 2
  · unfold mix
    --> ⊢ ⟪if mode_order f (i / 2) = 0 then χ i else (↑√2 / 2 * (-I) ^ (i % 2)) • (χ (2 * (i / 2)) + (-1) ^ (i % 2) • χ (2 * (i / 2) + 1)), if mode_order f (j / 2) = 0 then χ j else (↑√2 / 2 * (-I) ^ (j % 2)) • (χ (2 * (j / 2)) + (-1) ^ (j % 2) • χ (2 * (j / 2) + 1))⟫ = ⟪χ i, χ j⟫
    split_ifs <;> simp (disch := omega) only [inner_smul_left, inner_smul_right, inner_add_left,
      inner_add_right, zero, mul_zero, add_zero]
  --> same : i / 2 = j / 2
  simp only [mix, ← same]
  --> ⊢ ⟪if mode_order f (i / 2) = 0 then χ i else (↑√2 / 2 * (-I) ^ (i % 2)) • (χ (2 * (i / 2)) + (-1) ^ (i % 2) • χ (2 * (i / 2) + 1)), if mode_order f (i / 2) = 0 then χ j else (↑√2 / 2 * (-I) ^ (j % 2)) • (χ (2 * (i / 2)) + (-1) ^ (j % 2) • χ (2 * (i / 2) + 1))⟫ = ⟪χ i, χ j⟫
  split_ifs with order
  --> order : mode_order f (i / 2) = 0  ⊢ ⟪χ i, χ j⟫ = ⟪χ i, χ j⟫
  · rfl
  --> order : ¬mode_order f (i / 2) = 0  ⊢ ⟪…, …⟫ = ⟪χ i, χ j⟫
  have image := (h.image (i / 2)).trans (ite_eq_right order)
  --> image : ‖χ (2 * (i / 2) + 1)‖ = ‖χ (2 * (i / 2))‖
  conv_rhs => rw [← i.div_add_mod 2, ← j.div_add_mod 2, ← same]
  --> ⊢ … = ⟪χ (2 * (i / 2) + i % 2), χ (2 * (i / 2) + j % 2)⟫
  simp only [inner_smul_left, inner_smul_right, inner_add_left, inner_add_right]
  --> ⊢ ↑√2 / 2 * (-I) ^ (j % 2) * ((starRingEnd ℂ) (↑√2 / 2 * (-I) ^ (i % 2)) * (⟪χ (2 * (i / 2)), χ (2 * (i / 2))⟫ + (starRingEnd ℂ) ((-1) ^ (i % 2)) * ⟪χ (2 * (i / 2) + 1), χ (2 * (i / 2))⟫) + (-1) ^ (j % 2) * ((starRingEnd ℂ) (↑√2 / 2 * (-I) ^ (i % 2)) * (⟪χ (2 * (i / 2)), χ (2 * (i / 2) + 1)⟫ + (starRingEnd ℂ) ((-1) ^ (i % 2)) * ⟪χ (2 * (i / 2) + 1), χ (2 * (i / 2) + 1)⟫))) = …
  rcases i.mod_two_eq_zero_or_one with e | e <;> rcases j.mod_two_eq_zero_or_one with e' | e' <;>
    simp [e, e', zero, image, map_ofNat] <;> clear * - <;> grind [root_two_sq, Complex.I_sq]

theorem isLinear_receiver (f role : ℕ) : IsLinearMap ℂ (receiver f role) := by
  constructor <;> intros <;> unfold receiver <;> split <;>
    simp only [map_add, map_smul, map_sub, inner_add_right, inner_smul_right, add_apply, sub_apply,
      smul_apply] <;> module

/-- The modes of family `f`, with cosines and sines. -/
def modes (f : ℕ) : ℕ → Orbital := mix f (Classical.epsilon (HasModes f))

/-- The single function of a list with one of the last three roles: the kick less 1 (6), the
conjugate upper hole (7), or the kicked lower hole (8). -/
def singleFun (f role : ℕ) : Orbital :=
  if role = roleKick then kickVec (shellKick (f % 2) (f / 2))
  else if role = roleUpperHole then bar (hole (f / 2) 1)
  else mulOp (shellKick 0 (f / 2)) (hole (f / 2) (-1))

/-- The function at place `i` of list `k`. -/
def listed (k i : ℕ) : Orbital :=
  if k % 9 < 6 then
    (0x100000 / node_unit k (i / 2) : ℂ) • receiver (k / 9) (k % 9) (modes (k / 9) i)
  else if i = 0 then singleFun (k / 9) (k % 9) else 0

theorem realBasis_zero (i : ℕ) :
    realBasis c l n 0 (i % 2) = if i % 2 = 0 then basis c l n 0 else 0 := by
  rcases i.mod_two_eq_zero_or_one with h | h <;> simp [realBasis, h]
  --> h : i % 2 = 0  ⊢ 2⁻¹ • basis c l n 0 + 2⁻¹ • basis c l n 0 = basis c l n 0
  module

/-- The tables of the modes are mixed like the modes. -/
theorem listTab_eq_mix (role : k % 9 < 6)
    (fits : mode_sheets (k / 9) (k % 9) (i / 2) ≤ node_panels ∧
      mode_degrees (k / 9) (k % 9) (i / 2) ≤ node_most_degrees) :
    listTab k i =
      (0x100000 / node_unit k (i / 2) : ℂ) • mix (k / 9) (modeTab (k / 9) (k % 9)) i := by
  have parity : node_first_panel k = k % 9 / 4 := by unfold node_first_panel; /-> ⊢ k % 9 % 7 / 4 = k % 9 / 4 -/ omega
  simp only [listTab, node_terms, node_coeff, node_order, role, ite_true, node_value_eq, reIm_zero,
    reIm_one, ← Complex.ofReal_mul', mul_smul, ← smul_sum, parity]
  refine congrArg₂ _ (by simp) ?_
  --> ⊢ ∑ x ∈ range node_panels, ∑ x_1 ∈ range node_most_degrees, ∑ x_2 ∈ range (if x < mode_sheets (k / 9) (k % 9) (i / 2) ∧ mode_order (k / 9) (i / 2) ≤ x_1 ∧ x_1 < mode_degrees (k / 9) (k % 9) (i / 2) then mode_terms (k / 9) (k % 9) (i / 2) x x_1 else 0), centre (mode_word (mode_row (k / 9) (k % 9) (i / 2) x x_1 + x_2)) • realBasis (k % 9 / 4 + 2 * x) x_1 x_2 (mode_order (k / 9) (i / 2)) (i % 2) = …
  generalize k / 9 = f, k % 9 = r at fits
  --> f r : ℕ;  fits : mode_sheets f r (i / 2) ≤ node_panels ∧ mode_degrees f r (i / 2) ≤ node_most_degrees
  --> ⊢ ∑ x ∈ range node_panels, ∑ x_1 ∈ range node_most_degrees, ∑ x_2 ∈ range (if x < mode_sheets f r (i / 2) ∧ mode_order f (i / 2) ≤ x_1 ∧ x_1 < mode_degrees f r (i / 2) then mode_terms f r (i / 2) x x_1 else 0), centre (mode_word (mode_row f r (i / 2) x x_1 + x_2)) • realBasis (r / 4 + 2 * x) x_1 x_2 (mode_order f (i / 2)) (i % 2) = mix f (modeTab f r) i
  have degrees : Ico (mode_order f (i / 2)) (mode_degrees f r (i / 2)) ⊆
      range node_most_degrees := by grind
  have skip (P) [Decidable P] (n) (x : ℕ → Orbital) :
      ∑ j ∈ range (if P then n else 0), x j = if P then ∑ j ∈ range n, x j else 0 := by
    split <;> rfl
  simp only [↓← mem_Ico, ite_and, skip, sum_ite_irrel, sum_const_zero, ← mem_range, sum_ite_mem,
    inter_eq_right.2 degrees, inter_eq_right.2 (range_mono fits.1)]
  --> ⊢ ∑ x ∈ range (mode_sheets f r (i / 2)), ∑ x_1 ∈ Ico (mode_order f (i / 2)) (mode_degrees f r (i / 2)), ∑ j ∈ range (mode_terms f r (i / 2) x x_1), centre (mode_word (mode_row f r (i / 2) x x_1 + j)) • realBasis (r / 4 + 2 * x) x_1 j (mode_order f (i / 2)) (i % 2) = mix f (modeTab f r) i
  by_cases h : mode_order f (i / 2) = 0
  --> h : mode_order f (i / 2) = 0
  · simp only [mix, modeTab, h, realBasis_zero]
    rcases i.mod_two_eq_zero_or_one with h | h <;> simp [h]
  --> h : ¬mode_order f (i / 2) = 0
  · simp [mix, modeTab, h, Nat.mul_add_div, realBasis, pow_succ, smul_sum, sum_add_distrib,
      show min (mode_order f (i / 2) + 1) 2 = 2 by omega, smul_comm (centre _)]

/-- A table of order 0, or its mirror image, in a larger box. -/
theorem inversion_tableVec_eq
    (h : sea_order t = 0 ∧ sea_first_panel t = c ∧ sea_sheets t ≤ a ∧ sea_degrees t ≤ b)
    {N : ℕ → ℕ → ℕ} (hN : ∀ s l, sea_terms t s l ≤ N s l) (P : Prop) [Decidable P] :
    (if P then inversion else 1) (tableVec t) =
      ∑ s ∈ range a, ∑ l ∈ range b, ∑ n ∈ range (N s l),
        ((-1) ^ (if P then l else 0) * sea_coeff t s l n : ℂ) • basis (c + 2 * s) l n 0 := by
  obtain ⟨order, panel, sheets, degrees⟩ := h
  --> order : sea_order t = 0;  panel : sea_first_panel t = c;  sheets : sea_sheets t ≤ a
  --> degrees : sea_degrees t ≤ b
  simp only [tableVec, sheet, map_sum]
  --> ⊢ ∑ x ∈ range (sea_sheets t), ∑ x_1 ∈ range (sea_degrees t), ∑ x_2 ∈ range (sea_terms t x x_1), (if P then inversion else 1) (↑(sea_coeff t x x_1 x_2) • basis (sea_panel t x) x_1 x_2 ↑(sea_order t)) = …
  have widen {m n} {x y : ℕ → Orbital} (le : m ≤ n) (zero : ∀ i, ¬i < m → y i = 0)
      (e : ∀ i, x i = y i) :=
    sum_subset_zero_on_sdiff (range_mono le) (fun i _ => zero i (by grind)) fun i _ => e i
  --> widen : ∀ {m n : ℕ} {x y : ℕ → Orbital}, m ≤ n → (∀ (i : ℕ), ¬i < m → y i = 0) → (∀ (i : ℕ), x i = y i) → ∑ i ∈ range m, x i = ∑ i ∈ range n, y i
  refine widen sheets (fun _ h => by simp [sea_coeff, sea_terms, h]) fun s =>
    widen degrees (fun _ h => by simp [sea_coeff, sea_terms, h]) fun l =>
      widen (hN s l) (fun _ h => by simp [sea_coeff, h]) fun n => ?_
  --> s l n : ℕ
  --> ⊢ (if P then inversion else 1) (↑(sea_coeff t s l n) • basis (sea_panel t s) l n ↑(sea_order t)) = …
  split <;> simp [order, panel, sea_panel, inversion_basis, ← mul_smul, -Complex.coe_smul, mul_comm]

/-- What we know about the single dipoles. -/
structure ShellChecks : Prop extends BankChecks where
  sea : SeaChecks
  modes : Modes.ModeChecks
  sizes : mode_shells ≤ shell_count ∧ node_reach ≤ 48 ∧
    ∀ a < mode_shells, (∀ s < mode_beads a, |mode_height a s| ≤ 32) ∧
      0.9 + sea_hole_error a ≤ light_hole_norm a ∧ light_hole_norm a + sea_hole_error a ≤ 1.9

namespace ShellChecks

variable (H : ShellChecks)
include H

theorem reach_le : (node_reach : ℝ) ≤ 48 := mod_cast H.sizes.2.1

theorem height_le (ha : a < mode_shells) : ∀ s < mode_beads a, |mode_height a s| ≤ 32 :=
  (H.sizes.2.2 a ha).1

theorem hole_norm (ha : a < mode_shells) :
    0.9 + sea_hole_error a ≤ light_hole_norm a ∧ light_hole_norm a + sea_hole_error a ≤ 1.9 :=
  (H.sizes.2.2 a ha).2

theorem hasModes (hf : f < mode_families) : HasModes f (Classical.epsilon (HasModes f)) :=
  Classical.epsilon_spec (H.modes.hasModes H.sea hf)

/-- A single function comes from one real table, or from two. -/
theorem near_singleFun (h : IsBank bank) (hk : node_list bank = k) (role : ¬k % 9 < 6) :
    ‖singleFun (k / 9) (k % 9) - listTab k 0‖ ≤ node_list_error k b := by
  obtain ⟨-, -, tables⟩ : _ ∧ _ := ite_eq_right role ▸ hk ▸ h.tables
  --> tables : ∀ p < 2, sea_order (node_table k p) = 0 ∧ sea_first_panel (node_table k p) = node_first_panel k ∧ sea_sheets (node_table k p) ≤ node_panels ∧ sea_degrees (node_table k p) ≤ node_most_degrees
  have eq : listTab k 0 =
      letI M := if k % 9 = 7 then inversion else 1
      M (tableVec (node_table k 0)) -
        (if k % 9 = 6 then 0 else I) • M (tableVec (node_table k 1)) := by
    have table (p) (hp : p < 2) := inversion_tableVec_eq (tables p hp) (N := node_terms k 0)
      (by interval_cases p <;> simp [node_terms, role]) (k % 9 = 7)
    --> table : ∀ p < 2, (if k % 9 = 7 then inversion else 1) (tableVec (node_table k p)) = ∑ s ∈ range node_panels, ∑ l ∈ range node_most_degrees, ∑ n ∈ range (node_terms k 0 s l), (((-1) ^ if k % 9 = 7 then l else 0) * ↑(sea_coeff (node_table k p) s l n)) • basis (node_first_panel k + 2 * s) l n 0
    simp only [table 0 two_pos, table 1 one_lt_two, listTab, smul_sum, ← sum_sub_distrib, smul_smul,
      ← sub_smul, node_order, node_coeff, role, ite_false, realBasis_zero, ite_true,
      Complex.mk_eq_add_mul_I]
    congr! 4
    --> a✝² : x✝² ∈ range node_panels;  a✝¹ : x✝¹ ∈ range node_most_degrees
    --> a✝ : x✝ ∈ range (node_terms k 0 x✝² x✝¹)  ⊢ (long)
    generalize ite (k % 9 = 7) _ 0 = l
    --> l : ℕ
    --> ⊢ ↑(if k % 9 = 6 ∧ 0 = 1 then 0 else (-1) ^ (0 + l) * sea_coeff (node_table k 0) x✝² x✝¹ x✝) + ↑(if k % 9 = 6 ∧ True then 0 else (-1) ^ (1 + l) * sea_coeff (node_table k 1) x✝² x✝¹ x✝) * I = (-1) ^ l * ↑(sea_coeff (node_table k 0) x✝² x✝¹ x✝) - (if k % 9 = 6 then 0 else I) * ((-1) ^ l * ↑(sea_coeff (node_table k 1) x✝² x✝¹ x✝))
    by_cases real : k % 9 = 6 <;> simp [real]
    --> real : ¬k % 9 = 6
    --> ⊢ … + (-1) ^ (1 + l) * … * I = (-1) ^ l * ↑(sea_coeff (node_table k 0) x✝² x✝¹ x✝) - I * ((-1) ^ l * ↑(sea_coeff (node_table k 1) x✝² x✝¹ x✝))
    ring
  have ha : k / 9 / 2 < shell_count := (Nat.div_lt_of_lt_mul (hk ▸ h.family)).trans_le H.sizes.1
  have holes := (H.sea.hasHoles ha (H.sea.holes _ ha)).1
  --> holes : HasHoles (k / 9 / 2)
  obtain e | e | e : k % 9 = 6 ∨ k % 9 = 7 ∨ k % 9 = 8 := by omega
  all_goals simp only [eq, singleFun, node_list_error, node_table, e, Nat.reduceEqDiff,
    Nat.reduceLT, ↓reduceIte, one_apply_eq_self, zero_smul, sub_zero, add_zero]
  --> ⊢ ‖kickVec (shellKick (k / 9 % 2) (k / 9 / 2)) - tableVec (sea_kick_table (k / 9) 11)‖ ≤ sea_error (sea_kick_table (k / 9) 11)
  · simpa only [Near, Nat.div_add_mod] using (H.sea.shell ha _ ((k / 9).mod_lt two_pos)).1.near
  --> e : k % 9 = 7
  --> ⊢ ‖bar (hole (k / 9 / 2) 1) - (inversion (tableVec (sea_hole_table (k / 9 / 2) (2 * (7 - 7)))) - I • inversion (tableVec (sea_hole_table (k / 9 / 2) (2 * (7 - 7) + 1))))‖ ≤ sea_hole_error (k / 9 / 2)
  · -- The conjugate of a real table is its mirror image.
    grw [← holes.near (.inl rfl), ← norm_bar_sub (hole ..),
      (hasValues_holeTab ..).conjugate.unique
        ((hasValues_tableVec (sea_hole_table _ tabHoleA)).inversion.sub
          ((hasValues_tableVec (sea_hole_table _ tabHoleB)).inversion.smul I)) fun z => ?_]
    --> z : Space
    --> ⊢ (starRingEnd ℂ) (tableFun (sea_hole_table (k / 9 / 2) 0) z + ↑1 * I * tableFun (sea_hole_table (k / 9 / 2) 1) z) = tableFun (sea_hole_table (k / 9 / 2) 0) (-z) - I * tableFun (sea_hole_table (k / 9 / 2) 1) (-z)
    simp [tableFun_neg (holes.kind (role := 0) (by simp)).1,
      tableFun_neg (holes.kind (role := 1) (by simp)).1, sub_eq_add_neg]
  --> e : k % 9 = 8
  --> ⊢ ‖(mulOp (shellKick 0 (k / 9 / 2))) (hole (k / 9 / 2) (-1)) - (tableVec (sea_hole_table (k / 9 / 2) (2 * (8 - 7))) - I • tableVec (sea_hole_table (k / 9 / 2) (2 * (8 - 7) + 1)))‖ ≤ sea_hole_error (k / 9 / 2) + (sea_error (sea_hole_table (k / 9 / 2) (2 * (8 - 7))) + sea_error (sea_hole_table (k / 9 / 2) (2 * (8 - 7) + 1)))
  · grw [← holes.near_kicked (.inr rfl), ← holes.near (.inr rfl),
      ← norm_kick (isKick_shellKick 0 (k / 9 / 2)) (hole .. - _),
      map_sub, ← norm_sub_le_norm_sub_add_norm_sub]
    --> ⊢ … ≤ ‖(mulOp (shellKick 0 (k / 9 / 2))) (hole (k / 9 / 2) (-1)) - holeTab (k / 9 / 2) 2 (-1)‖
    simp [holeTab, sub_eq_add_neg]

/-- **Each bank stands for its list.** -/
theorem lists (h : IsBank bank) (hk : node_list bank = k) : Lists bank (listed k) := by
  refine ⟨fun b hb v size big => ?_, fun role i g kick hg => ?_⟩
  swap
  --> role i : ℕ;  g : RigidMotion;  kick : node_list bank % 9 = 6;  hg : ‖g 0‖ ≤ ↑node_reach
  --> ⊢ heft role ((transport g) (listed k i)) ≤ ‖listed k i‖ + 1e-3
  · obtain rfl | ne := eq_or_ne i 0
    --> ⊢ heft role ((transport g) (listed k 0)) ≤ ‖listed k 0‖ + 1e-3
    · simpa [listed, singleFun, ← hk, kick] using
        (H.hasModes h.family).inside role g (hg.trans H.reach_le)
    --> ne : i ≠ 0
    · norm_num [listed, ← hk, kick, ne, heft]
  --> b : ℕ;  hb : b < node_bank_bands bank;  v : Orbital;  size : ℝ
  --> big : size ≥ heft (node_list bank % 9) v
  --> ⊢ (rss (band b) fun i => ⟪listed k i - listTab (node_list bank) i, v⟫) ≤ node_list_error (node_list bank) b * size
  rw [hk] at big ⊢
  --> big : size ≥ heft (k % 9) v
  --> ⊢ (rss (band b) fun i => ⟪listed k i - listTab k i, v⟫) ≤ node_list_error k b * size
  by_cases role : k % 9 < 6
  --> role : k % 9 < 6
  · obtain ⟨bands, tables⟩ : _ ∧ _ := ite_eq_left role ▸ hk ▸ h.tables
    --> bands : node_bank_bands bank ≤ min (mode_bands (k / 9)) (mode_role_bands (k / 9) (k % 9))
    --> tables : ∀ i < mode_cut (node_bank_bands bank), mode_sheets (k / 9) (k % 9) i ≤ node_panels ∧ mode_degrees (k / 9) (k % 9) i ≤ node_most_degrees
    have near := (H.hasModes (hk ▸ h.family)).near _ role b (by omega) v _ big
    --> near : (rss (band b) fun i => ⟪receiver (k / 9) (k % 9) (Classical.epsilon (HasModes (k / 9)) i) - modeTab (k / 9) (k % 9) i, v⟫) ≤ mode_error (k / 9) (k % 9) b * size
    have mixed := sum_sq_mix (k / 9) (mode_cut b) (mode_cut (b + 1)) fun _ => 1
    --> mixed : ∀ (χ : ℕ → Orbital) (v : Orbital), ∑ i ∈ Ico (2 * mode_cut b) (2 * mode_cut (b + 1)), 1 * ‖⟪mix (k / 9) χ i, v⟫‖ ^ 2 = ∑ i ∈ Ico (2 * mode_cut b) (2 * mode_cut (b + 1)), 1 * ‖⟪χ i, v⟫‖ ^ 2
    simp only [one_mul] at mixed
    --> mixed : ∀ (χ : ℕ → Orbital) (v : Orbital), ∑ x ∈ …, ‖⟪mix (k / 9) χ x, v⟫‖ ^ 2 = ∑ x ∈ …, ‖⟪χ x, v⟫‖ ^ 2
    rw [rss, band, ← mixed] at near
    --> near : √(∑ x ∈ Ico (2 * mode_cut b) (2 * mode_cut (b + 1)), ‖⟪mix (k / 9) (fun i => …) x, v⟫‖ ^ 2) ≤ mode_error (k / 9) (k % 9) b * size
    grw [node_list_error, ite_eq_left role, mul_assoc, ← near]
    --> ⊢ … ≤ 1048576 / ↑(node_least_unit k b) * √(∑ x ∈ Ico (2 * mode_cut b) (2 * mode_cut (b + 1)), ‖⟪mix (k / 9) (fun i => receiver (k / 9) (k % 9) (Classical.epsilon (HasModes (k / 9)) i) - modeTab (k / 9) (k % 9) i) x, v⟫‖ ^ 2)
    refine rss_le_mul (by positivity) fun i hi => ?_
    --> i : ℕ;  hi : i ∈ band b
    --> ⊢ ‖⟪listed k i - listTab k i, v⟫‖ ≤ 1048576 / ↑(node_least_unit k b) * ‖⟪mix (k / 9) … i, v⟫‖
    have inside := H.cuts.lt_of_mem h.bands hb hi
    --> inside : i < 2 * mode_cut (node_bank_bands bank)
    obtain ⟨pos, le⟩ := hk ▸ h.le_unit hb hi
    --> pos : 0 < node_least_unit k b;  le : node_least_unit k b ≤ node_unit k (i / 2)
    rw [listed, ite_eq_left role, listTab_eq_mix role (tables _ (by omega)), ← smul_sub,
      inner_smul_left, HigherOrder.modes, map_mix (isLinear_receiver ..)]
    --> ⊢ ‖(starRingEnd ℂ) (1048576 / ↑(node_unit k (i / 2))) * ⟪mix (k / 9) (fun j => receiver (k / 9) (k % 9) (Classical.epsilon (HasModes (k / 9)) j)) i - mix (k / 9) (modeTab (k / 9) (k % 9)) i, v⟫‖ ≤ …
    refine norm_mul_le_of_le (by simp; gcongr) (le_of_eq ?_)
    --> ⊢ ‖⟪mix (k / 9) (fun j => receiver (k / 9) (k % 9) (Classical.epsilon (HasModes (k / 9)) j)) i - mix (k / 9) (modeTab (k / 9) (k % 9)) i, v⟫‖ = ‖⟪mix (k / 9) (fun i => receiver (k / 9) (k % 9) (Classical.epsilon (HasModes (k / 9)) i) - modeTab (k / 9) (k % 9) i) i, v⟫‖
    congr 2
    --> ⊢ mix (k / 9) (fun j => receiver (k / 9) (k % 9) (Classical.epsilon (HasModes (k / 9)) j)) i - mix (k / 9) (modeTab (k / 9) (k % 9)) i = mix (k / 9) (fun i => receiver (k / 9) (k % 9) (Classical.epsilon (HasModes (k / 9)) i) - modeTab (k / 9) (k % 9) i) i
    unfold mix
    split <;> module
  --> role : ¬k % 9 < 6
  · -- A list with a single function has an error only at its first place.
    rw [heft, ite_eq_right (by omega), add_zero] at big
    --> big : size ≥ ‖v‖
    have := (norm_nonneg v).trans big
    --> this : 0 ≤ size
    grw [← H.near_singleFun h hk role, big, ← norm_inner_le_norm (𝕜 := ℂ)]
    --> ⊢ (rss (band b) fun i => ⟪listed k i - listTab k i, v⟫) ≤ ‖⟪singleFun (k / 9) (k % 9) - listTab k 0, v⟫‖
    refine (rss_mono fun i _ => ?_).trans ((rss_ite_le (P := (· = 0)) (t := {0})
      (x := fun _ => ⟪singleFun (k / 9) (k % 9) - listTab k 0, v⟫) (by simp)).trans
      (by simp [rss, -CStarModule.inner_sub_left]))
    --> i : ℕ;  x✝ : i ∈ band b
    --> ⊢ ‖⟪listed k i - listTab k i, v⟫‖ ≤ ‖if i = 0 then ⟪singleFun (k / 9) (k % 9) - listTab k 0, v⟫ else 0‖
    obtain rfl | ⟨ne, e | e⟩ : i = 0 ∨ i ≠ 0 ∧ (i / 2 ≠ 0 ∨ i % 2 ≠ 0) := by omega
    --> ⊢ ‖⟪listed k 0 - listTab k 0, v⟫‖ ≤ ‖if 0 = 0 then ⟪singleFun (k / 9) (k % 9) - listTab k 0, v⟫ else 0‖
    · simp [listed, role]
    all_goals
      simp only [listed, listTab, node_terms, node_order, realBasis_zero, role, ne, e, ite_false]
      simp

end ShellChecks

/-! ### An amplitude as a contraction, followed by the strengths -/

/-- The strength at place `i` of family `f`. -/
def placeStrength (f i : ℕ) : ℝ := node_strength f (i / 2) / 2 ^ 20

/-- A family of modes, moved with its dipole. -/
structure Family where
  /-- Its number in the checker's tables. -/
  number : ℕ
  /-- The motion of the dipole. -/
  motion : RigidMotion

namespace Family

variable (F : Family)

/-- The mode at place `i`. -/
def mode (i : ℕ) : Orbital := transport F.motion (modes F.number i)

/-- The functions of a role. -/
def list (role i : ℕ) : Orbital := transport F.motion (listed (9 * F.number + role) i)

/-- The projection that removes the first `b` bands. -/
abbrev past (b : ℕ) : Op := projBeyond F.mode (2 * mode_cut b)

/-- The amplitude. -/
def op : Op := transported F.motion (familyOp F.number)

/-- Multiplies each mode by its strength. -/
def damp : Op := modeDiagonal F.mode (2 * mode_count F.number) (placeStrength F.number)

/-- The amplitude without the strengths. -/
def bare : Op := modeDiagonal F.mode (2 * mode_count F.number) (placeStrength F.number)⁻¹ * F.op

/-- The first two roles receive the coordinates of a vector under this operator. -/
def receivingOp (role : ℕ) : Op := if role = 0 then F.bare else 1

/-- The checker has confirmed the family. -/
structure Valid : Prop where
  checks : ShellChecks
  lt : F.number < mode_families

theorem isTransported : IsTransported F.motion (familyOp F.number) F.op :=
  isTransported_transported _ _

theorem inner_damp (v w : Orbital) : ⟪F.damp v, w⟫ = ⟪v, F.damp w⟫ := inner_modeDiagonal_left

/-- Neither the mixing nor a motion changes what the bands span. -/
theorem past_transport (v : Orbital) : F.past b (transport F.motion v) =
    transport F.motion (projBeyond (Classical.epsilon (HasModes F.number)) (2 * mode_cut b) v) := by
  simp only [projBeyond_apply, mode, modes, inner_transport, ← map_smul, ← map_sum, ← map_sub,
    inner_mix, range_eq_Ico]
  --> ⊢ (transport F.motion) (v - ∑ x ∈ Ico 0 (2 * mode_cut b), (starRingEnd ℂ) (mix F.number (fun x => ⟪v, Classical.epsilon (HasModes F.number) x⟫) x) • mix F.number … x) = (transport F.motion) (v - ∑ x ∈ Ico 0 (2 * mode_cut b), ⟪Classical.epsilon (HasModes F.number) x, v⟫ • Classical.epsilon (HasModes F.number) x)
  simp only [sum_mix _ 0, inner_conj_symm]

theorem list_eq {role : ℕ} (lt : role < 6) :
    F.list role i =
      (if role = 0 ∨ role = 3 ∨ role = 5 then (placeStrength F.number i : ℂ)⁻¹ else 1) •
        transport F.motion (receiver F.number role (modes F.number i)) := by
  obtain ⟨k, e⟩ : ∃ k, 9 * F.number + role = k := ⟨_, rfl⟩
  simp only [list, e, listed, node_unit, lt, ite_true, map_smul,
    show k / 9 = F.number ∧ k % 9 = role by omega]
  --> ⊢ (1048576 / ↑(if role = 0 ∨ role = 3 ∨ role = 5 then node_strength F.number (i / 2) else 1048576)) • … = (if role = 0 ∨ role = 3 ∨ role = 5 then (↑(placeStrength F.number i))⁻¹ else 1) • (transport F.motion) (receiver F.number role (modes F.number i))
  split <;> norm_num [placeStrength]

namespace Valid

variable {F} (h : F.Valid) (v : Orbital)
include h

theorem strengths : HasStrengths F.number := h.checks.strengths h.lt

theorem norm_mode (i : ℕ) : ‖F.mode i‖ = ‖Classical.epsilon (HasModes F.number) i‖ := by
  simp only [norm_eq_sqrt_re_inner (𝕜 := ℂ), mode, modes, inner_transport,
    (h.checks.hasModes h.lt).inner_mix]

theorem isModes : IsModes F.mode :=
  have M := h.checks.hasModes h.lt
  ⟨fun i j ne => (inner_transport ..).trans ((M.inner_mix i j).trans (M.orthogonal ne)),
    fun i => by simpa only [← norm_eq_zero (E := Orbital), h.norm_mode] using M.unit i⟩

theorem norm_mode_le (i : ℕ) : ‖F.mode i‖ ≤ node_live F.number i := by
  unfold node_live
  --> ⊢ ‖F.mode i‖ ≤ ↑(if mode_order F.number (i / 2) < i % 2 then 0 else 1)
  split
  --> h✝ : mode_order F.number (i / 2) < i % 2  ⊢ ‖F.mode i‖ ≤ ↑0
  · rw [h.norm_mode, show i = 2 * (i / 2) + 1 by omega, (h.checks.hasModes h.lt).image,
      ite_eq_left (by omega), Nat.cast_zero]
  --> h✝ : ¬mode_order F.number (i / 2) < i % 2  ⊢ ‖F.mode i‖ ≤ ↑1
  · simpa using h.isModes.norm_le i

theorem particle (i : ℕ) : 𝐏 (F.mode i) = 0 := by
  simp [mode, fermiProj_transport, modes, mix, apply_ite 𝐏, (h.checks.hasModes h.lt).particle]

theorem past_zero : F.past 0 v = v := by simp [past, h.checks.cuts.zero]

theorem cut_le (hb : b ≤ mode_bands F.number) : 2 * mode_cut b ≤ 2 * mode_count F.number :=
  mul_le_mul_right (h.checks.cuts.mono h.strengths.bands hb) 2

theorem le_strength (hi : i ≤ 2 * mode_count F.number) :
    mode_strength F.number (i / 2) ∈ Set.Ioc 0 (placeStrength F.number i) :=
  ⟨(h.checks.hasModes h.lt).strong _ (Nat.div_le_of_le_mul hi),
    (h.strengths.le _ (by omega)).trans (by norm_num [placeStrength])⟩

theorem strength_le (hb : b ≤ mode_bands F.number)
    (hi : i ∈ Icc (2 * mode_cut b) (2 * mode_count F.number)) :
    |placeStrength F.number i| ≤ node_ceiling F.number b / 2 ^ 20 := by
  rw [mem_Icc] at hi
  --> hi : 2 * mode_cut b ≤ i ∧ i ≤ 2 * mode_count F.number
  grw [placeStrength, abs_of_nonneg (by positivity),
    (h.strengths.ceiling b (by omega) (i / 2) (by omega)).resolve_left (by omega)]

/-- No strength exceeds 1. -/
theorem strength_le_one (hi : i ≤ mode_count F.number) : node_strength F.number i ≤ 0x100000 :=
  ((h.strengths.ceiling 0 (by omega) i (by omega)).resolve_left
    (by simp [h.checks.cuts.zero])).trans h.strengths.weak

theorem norm_past_damp_le (hb : b ≤ mode_bands F.number) :
    ‖F.past b (F.damp v)‖ ≤ node_ceiling F.number b / 2 ^ 20 * ‖F.past b v‖ :=
  h.isModes.norm_modeDiagonal_le (h.cut_le hb) fun _ => h.strength_le hb

theorem norm_damp_le : ‖F.damp v‖ ≤ node_ceiling F.number 0 / 2 ^ 20 * ‖v‖ := by
  simpa only [h.past_zero] using h.norm_past_damp_le v zero_le

/-- The amplitude is the contraction, followed by the strengths. -/
theorem damp_bare : F.damp (F.bare v) = F.op v :=
  h.isModes.modeDiagonal_inv fun _ hi => (h.le_strength hi).1.trans_le (h.le_strength hi).2

/-- **Without its strengths, the amplitude is a contraction.** -/
theorem norm_bare_le : ‖F.bare v‖ ≤ ‖v‖ := by
  obtain ⟨v, rfl⟩ := transport_surjective F.motion v
  --> ⊢ ‖F.bare ((transport F.motion) v)‖ ≤ ‖(transport F.motion) v‖
  have square {n s w} := h.isModes.norm_modeDiagonal_sq (s := s) (v := w) (Nat.zero_le n)
  --> square : ∀ {n : ℕ} {s : ℕ → ℝ} {w : Orbital}, ‖(projBeyond F.mode 0) ((modeDiagonal F.mode n s) w)‖ ^ 2 = ∑ i ∈ Ico 0 n, s i ^ 2 * ‖⟪F.mode i, w⟫‖ ^ 2 + s n ^ 2 * ‖(projBeyond F.mode n) w‖ ^ 2
  have weaker {i} (hi : i ≤ 2 * mode_count F.number) :
      (placeStrength F.number)⁻¹ i ^ 2 ≤ (mode_strength F.number (i / 2))⁻¹ ^ 2 := by
    obtain ⟨pos, le⟩ := h.le_strength hi
    --> pos : 0 < mode_strength F.number (i / 2)
    --> le : mode_strength F.number (i / 2) ≤ placeStrength F.number i
    exact pow_le_pow_left₀ (inv_pos.2 (pos.trans_le le)).le (inv_anti₀ pos le) 2
  simp only [projBeyond_zero, one_apply_eq_self] at square
  --> square : ∀ {n : ℕ} {s : ℕ → ℝ} {w : Orbital}, ‖(modeDiagonal F.mode n s) w‖ ^ 2 = …
  refine le_of_sq_le_sq ?_ (norm_nonneg _)
  --> ⊢ ‖F.bare ((transport F.motion) v)‖ ^ 2 ≤ ‖(transport F.motion) v‖ ^ 2
  grw [bare, mul_apply_eq_comp, square, F.isTransported v, norm_transport,
    ← (h.checks.hasModes h.lt).bessel v, weaker le_rfl]
  simp only [div_eq_inv_mul, mul_pow]
  refine add_le_add ?_
    (by rw [Nat.mul_div_cancel_left _ two_pos, mode_count, past_transport, norm_transport])
  --> ⊢ ∑ i ∈ Ico 0 (2 * mode_count F.number), (placeStrength F.number)⁻¹ i ^ 2 * ‖⟪F.mode i, (transport F.motion) ((familyOp F.number) v)⟫‖ ^ 2 ≤ ∑ x ∈ range (2 * mode_cut (mode_bands F.number)), (mode_strength F.number (x / 2))⁻¹ ^ 2 * ‖⟪Classical.epsilon (HasModes F.number) x, (familyOp F.number) v⟫‖ ^ 2
  rw [range_eq_Ico, ← sum_sq_mix F.number 0 _ fun j => (mode_strength F.number j)⁻¹ ^ 2]
  --> ⊢ … ≤ ∑ i ∈ Ico (2 * 0) …, (mode_strength F.number (i / 2))⁻¹ ^ 2 * ‖⟪mix F.number (Classical.epsilon (HasModes F.number)) i, (familyOp F.number) v⟫‖ ^ 2
  exact sum_le_sum fun i hi => by grw [weaker (mem_Ico.1 hi).2.le, mode, inner_transport, modes]

theorem norm_receivingOp_le (role : ℕ) :
    ‖F.receivingOp role v‖ ≤ ‖v‖ ∧ ‖star (F.receivingOp role) v‖ ≤ ‖v‖ := by
  have le : ‖F.receivingOp role‖ ≤ 1 :=
    ContinuousLinearMap.opNorm_le_bound _ zero_le_one fun v => by
      --> ⊢ ‖(F.receivingOp role) v‖ ≤ 1 * ‖v‖
      unfold receivingOp
      --> ⊢ ‖(if role = 0 then F.bare else 1) v‖ ≤ 1 * ‖v‖
      split <;> simp [h.norm_bare_le]
  rw [← one_mul ‖v‖]
  --> ⊢ ‖(F.receivingOp role) v‖ ≤ 1 * ‖v‖ ∧ ‖(star (F.receivingOp role)) v‖ ≤ 1 * ‖v‖
  exact ⟨(F.receivingOp role).le_of_opNorm_le le v,
    (star (F.receivingOp role)).le_of_opNorm_le ((norm_star _).trans_le le) v⟩

theorem star_bare_damp : star F.bare (F.damp v) = star F.op v :=
  ext_inner_left ℂ fun w => by rw [inner_star_apply, inner_star_apply, ← inner_damp, h.damp_bare]

theorem norm_star_op_le : ‖star F.op v‖ ≤ ‖F.damp v‖ := by
  simpa only [receivingOp, ite_true, h.star_bare_damp] using (h.norm_receivingOp_le (F.damp v) 0).2

theorem norm_op_le : ‖F.op v‖ ≤ node_ceiling F.number 0 / 2 ^ 20 * ‖v‖ := by
  grw [← h.damp_bare, h.norm_damp_le, h.norm_bare_le]

variable (hi : i < 2 * mode_count F.number)
include hi

theorem inner_bare : ⟪F.mode i, F.bare v⟫ = (placeStrength F.number i : ℂ)⁻¹ * ⟪F.mode i, F.op v⟫ :=
  (h.isModes.inner_modeDiagonal hi).trans (by simp)

/-- The overlaps of the lists 0 and 1 with `v` are the coordinates of `bare v` and of `v`. -/
theorem inner_list {role : ℕ} (lt : role < 2) :
    ⟪F.list role i, v⟫ = ⟪F.mode i, F.receivingOp role v⟫ := by
  rw [F.list_eq (by omega)]
  --> ⊢ ⟪(if role = 0 ∨ role = 3 ∨ role = 5 then (↑(placeStrength F.number i))⁻¹ else 1) • (transport F.motion) (receiver F.number role (modes F.number i)), v⟫ = ⟪F.mode i, (F.receivingOp role) v⟫
  interval_cases role <;> simp [receiver, receivingOp, ← F.isTransported.adjoint _, ← mode.eq_1,
    h.inner_bare v hi, ← inner_star_apply (star _), mul_comm]

end Valid

end Family

end Jellium.Sharp.HigherOrder

end

end Jellium.Upper.Sharp.HigherOrder.Family

section Jellium.Upper.Sharp.HigherOrder.Recipe

/-!
# Recipes and their codes

A recipe says how many bands each row gets, and which beam serves each band. We compile it into
flat lists of codes, for the spots, phasors, lookups and modes. Here we find a tile in these lists.

A *tile* is one band of one row, and the *sheet* of a row says who sends and who receives
(`Recipes.py`). The shelves of `Layout.py` hold the spots (9), the lookups (10), the modes (11), the
tiles (12), the rows (13) and the phasors (14). The main statements are `IsTile.spot_code`,
`IsTile.phasor_code`, `IsTile.lookup_code` and `IsTile.mode_code`.
-/

open Finset Numerics

noncomputable section

namespace Jellium.Sharp.HigherOrder

/-- All that the checker confirms for the higher orders. -/
structure NodeChecks : Prop extends PlateChecks, ShellChecks where
  beams : ∀ beam < node_beams, node_beam_holds beam = 1
  recipes : node_end 13 = node_rows ∧ node_end 12 = node_tiles ∧
    ∀ recipe < node_recipes, node_recipe_holds recipe = 1

/-- The rows 4 to 7 are relays. They come from other rows, and not from beams. -/
abbrev IsRelay (k : ℕ) : Prop := k / 4 = 1

variable (recipe k b c : ℕ) {j l n r s sheet shelf : ℕ}

/-- The sheet of row `k`. -/
abbrev sheetOf : ℕ := node_row_sheet (node_start shelfRows recipe + k)

local notation "𝐦" => node_menu recipe
local notation "𝐟" => node_family (node_menu recipe) (sheetOf recipe k)
local notation "𝐭" => node_first_tile recipe k + b
local notation "𝐁" => node_tile_beam (node_first_tile recipe k + b)

/-- What the checker confirms about a recipe. -/
structure IsRecipe : Prop where
  checks : NodeChecks
  mem : node_first_recipe (𝐦 / 10) ≤ recipe ∧ recipe < node_recipes
  families : node_guest 𝐦 < mode_families ∧ node_host 𝐦 < mode_families
  peaks : sea_peak (node_guest 𝐦) + sea_peak (node_host 𝐦) < 1
  /-- One bounce has a norm below 1, so that their series converges. -/
  weak : node_damp (node_ceiling (node_guest 𝐦) 0) (node_ceiling (node_host 𝐦) 0) < 0x100000
  longer :
    letI n := node_bands recipe
    n 0 ≤ n 8 ∧ n 2 ≤ n 8 ∧ n 3 ≤ n 1 ∧ n (2 + node_kind 𝐦) ≤ n 9
  /-- The number of a spot fits into a code. -/
  few : node_mark shelfSpots recipe (node_recipe_rows recipe) < node_mark shelfSpots recipe 0 + 8192
  rows : ∀ k < 10, node_row_holds recipe k (node_sheet (node_kind 𝐦) k) 0 = 1
  lines : ∀ r < 3, node_sent recipe r ≤ mode_bands (node_family 𝐦 (r + node_side 𝐦)) ∧
    ∀ j < 2 * mode_cut (node_sent recipe r),
      node_row_holds recipe (node_first_line recipe r + j) (13 + r - node_side 𝐦) j = 1
  carried {k : ℕ} : IsRelay k → node_bands recipe (node_other k) ≤ node_bands recipe (node_origin k)
  /-- Each two relays share a matrix of lines, which is a rectangle. -/
  rectangles {k : ℕ} : IsRelay k → k % 2 = node_side 𝐦 →
    letI n := node_bands recipe
    n k ≤ node_sent recipe (2 * (k / 6)) ∧
    ∀ j < 2 * mode_cut (n k), n (node_first_line recipe (2 * (k / 6)) + j) =
      node_live (node_family 𝐦 (node_side 𝐦)) j * n (node_other k)

/-- Row `k` has one tile for each of its bands. -/
structure IsRow : Prop extends IsRecipe recipe where
  lt : k < node_recipe_rows recipe
  bands : node_bands recipe k ≤ mode_bands 𝐟
  band : ∀ b < node_bands recipe k, node_tile_band (node_first_tile recipe k + b) = b

/-- Band `b` of row `k` has a beam from place `c` of the right list. -/
structure IsTile : Prop where
  row : IsRow recipe k
  lt : b < node_bands recipe k
  beam : IsBeam 𝐁 (𝐦 / 10) b c
  part : (k - 10) % 2 = c % 2
  bank : node_beam_bank 𝐁 = node_beam_bank (node_tile_beam (node_first_tile recipe k))
  receiver : node_list (node_beam_bank 𝐁) = 9 * 𝐟 + node_role (sheetOf recipe k)
  sender : node_list (node_fit_bank (node_beam_fit 𝐁)) =
    9 * node_family 𝐦 (sheetOf recipe k + 1) + node_sender (sheetOf recipe k)

/-- The row is on this sheet, and sends place `c`. -/
structure OnSheet (sheet : ℕ) : Prop extends IsRow recipe k where
  sheet : sheetOf recipe k = sheet
  tile : ¬IsRelay k → ∀ b < node_bands recipe k, IsTile recipe k b c

variable {recipe k b c}

theorem NodeChecks.isRecipe (H : NodeChecks) (h : recipe < node_recipes) : IsRecipe recipe := by
  obtain ⟨first, guest, host, peaks, weak, r₀, r₂, r₃, r₉, few, rows, lines, carried, rectangles⟩ :=
    of_holds (H.recipes.2.2 _ h)
  --> first : node_first_recipe (𝐦 / 10) ≤ recipe;  guest : node_guest 𝐦 < mode_families
  --> host : node_host 𝐦 < mode_families;  peaks : sea_peak (node_guest 𝐦) + sea_peak (node_host 𝐦) < 1
  --> weak : node_damp (node_ceiling (node_guest 𝐦) 0) (node_ceiling (node_host 𝐦) 0) < 1048576
  --> r₀ : (fun k => node_bands recipe k) 0 ≤ (fun k => node_bands recipe k) 8
  --> r₂ : (fun k => node_bands recipe k) 2 ≤ (fun k => node_bands recipe k) 8
  --> r₃ : (fun k => node_bands recipe k) 3 ≤ (fun k => node_bands recipe k) 1
  --> r₉ : (fun k => node_bands recipe k) (2 + node_kind 𝐦) ≤ (fun k => node_bands recipe k) 9
  --> few : node_mark 9 recipe (node_recipe_rows recipe) < node_mark 9 recipe 0 + 8192
  --> rows : ∀ k < 10, node_row_holds recipe k (node_sheet (node_kind 𝐦) k) 0 = 1
  --> lines : ∀ r < 3, (fun r => node_sent recipe r) r ≤ mode_bands (node_family 𝐦 (r + node_side 𝐦)) ∧ ∀ j < 2 * mode_cut ((fun r => node_sent recipe r) r), node_row_holds recipe (node_first_line recipe r + j) (13 + r - node_side 𝐦) j = 1
  --> carried : ∀ r < 4, (fun k => node_bands recipe k) (node_other (4 + r)) ≤ (fun k => node_bands recipe k) (node_origin (4 + r))
  --> rectangles : ∀ r < 2, (fun k => node_bands recipe k) (4 + 2 * r + node_side 𝐦) ≤ (fun r => node_sent recipe r) (2 * r) ∧ ∀ j < 2 * mode_cut ((fun k => node_bands recipe k) (4 + 2 * r + node_side 𝐦)), (fun k => node_bands recipe k) (node_first_line recipe (2 * r) + j) = node_live (node_family 𝐦 (node_side 𝐦)) j * (fun k => node_bands recipe k) (node_other (4 + 2 * r + node_side 𝐦))
  refine ⟨H, ⟨first, h⟩, ⟨guest, host⟩, peaks, weak, ⟨r₀, r₂, r₃, r₉⟩, few, rows, lines,
    fun {k} hk => (by omega : 4 + (k - 4) = k) ▸ carried (k - 4) (by omega),
    fun {k} _ _ => ?_⟩
  --> k : ℕ;  x✝¹ : IsRelay k;  x✝ : k % 2 = node_side 𝐦
  --> ⊢ node_bands recipe k ≤ node_sent recipe (2 * (k / 6)) ∧ ∀ j < 2 * mode_cut (node_bands recipe k), node_bands recipe (node_first_line recipe (2 * (k / 6)) + j) = node_live (node_family 𝐦 (node_side 𝐦)) j * node_bands recipe (node_other k)
  simpa only [show 4 + 2 * (k / 6) + node_side (node_menu recipe) = k by omega] using
    rectangles (k / 6) (by omega)

theorem side_lt (menu : ℕ) : node_side menu < 2 := by
  unfold node_side node_kind
  --> ⊢ (if min (menu % 10 / 2 - 1) 2 = 0 then menu % 10 / 2 else if min (menu % 10 / 2 - 1) 2 = 1 then menu % 2 else 0) < 2
  split_ifs <;> omega

theorem low_field (lt : k < n) (l : ℕ) : (k + n * l) / n = l ∧ (k + n * l) % n = k :=
  (Nat.div_mod_unique lt.pos).2 ⟨rfl, lt⟩

theorem first_tile_mono (recipe k l : ℕ) (h : k ≤ l := by omega) :
    node_first_tile recipe k ≤ node_first_tile recipe l := start_mono 12 (by omega)

theorem mark_mono (shelf recipe k l : ℕ) (h : k ≤ l := by omega) :
    node_mark shelf recipe k ≤ node_mark shelf recipe l := start_mono _ (first_tile_mono _ k l)

theorem mark_le (shelf recipe k b : ℕ) :
    node_mark shelf recipe 0 ≤ node_start shelf (node_first_tile recipe k + b) :=
  start_mono _ (le_add_right (first_tile_mono _ 0 k))

namespace IsRecipe

variable (h : IsRecipe recipe)
include h

theorem base_le (shelf k : ℕ) (hs : ¬shelf < 9 := by decide) :
    node_base shelf (𝐦 / 10) ≤ node_mark shelf recipe k :=
  (ite_eq_right hs).trans_le
    (start_mono _ (start_mono _ (add_le_add (start_mono 13 h.mem.1) zero_le)))

theorem family_lt (sheet : ℕ) : node_family 𝐦 sheet < mode_families :=
  iteInduction (motive := (· < _)) (fun _ => h.families.2) fun _ => h.families.1

theorem onSheet (holds : node_row_holds recipe k sheet c = 1) (part : (k - 10) % 2 = c % 2) :
    OnSheet recipe k c sheet := by
  obtain ⟨lt, rfl, bands, tiles⟩ := of_holds holds
  --> lt : k < node_recipe_rows recipe
  --> holds : node_row_holds recipe k (node_row_sheet (node_start 13 recipe + k)) c = 1
  --> bands : node_bands recipe k ≤ mode_bands (node_family 𝐦 (node_row_sheet (node_start 13 recipe + k)))
  --> ⊢ OnSheet recipe k c (node_row_sheet (node_start 13 recipe + k))
  have row : IsRow recipe k := ⟨h, lt, bands, (tiles · · |>.1)⟩
  refine ⟨row, rfl, fun plain b hb => ?_⟩
  --> plain : ¬IsRelay k;  b : ℕ;  hb : b < node_bands recipe k  ⊢ IsTile recipe k b c
  obtain ⟨beam, first, last, low, high, bank, receiver, sender, sends⟩ :=
    of_holds ((tiles b hb).2.resolve_left plain)
  --> beam : 𝐁 < node_beams;  first : node_first_plate (𝐦 / 10) ≤ node_beam_plate 𝐁
  --> last : node_beam_plate 𝐁 + node_fit_rings (node_beam_fit 𝐁) ≤ node_first_plate (𝐦 / 10 + 1)
  --> low : node_beam_low 𝐁 ≤ b;  high : b < node_beam_high 𝐁
  --> bank : node_beam_bank 𝐁 = node_beam_bank (node_tile_beam (node_first_tile recipe k))
  --> receiver : node_list (node_beam_bank 𝐁) = 9 * node_family 𝐦 (node_row_sheet (node_start 13 recipe + k)) + node_role (node_row_sheet (node_start 13 recipe + k))
  --> sender : node_list (node_fit_bank (node_beam_fit 𝐁)) = 9 * node_family 𝐦 (node_row_sheet (node_start 13 recipe + k) + 1) + node_sender (node_row_sheet (node_start 13 recipe + k))
  --> sends : node_fit_mode (node_beam_fit 𝐁) = c / 2 ∧ c % 2 ≤ node_order (node_list (node_fit_bank (node_beam_fit 𝐁))) (c / 2)
  refine ⟨row, hb, ?_, part, bank, receiver, sender⟩
  --> ⊢ IsBeam 𝐁 (𝐦 / 10) b c
  exact h.checks.isBeam (h.checks.beams _ beam) ⟨first, last⟩ ⟨low, high⟩ sends

theorem row (k : ℕ) (hk : k < 10 := by omega) : OnSheet recipe k 0 (node_sheet (node_kind 𝐦) k) :=
  h.onSheet (h.rows k hk) (by omega)

theorem line (hr : r < 3) (hj : j < 2 * mode_cut (node_sent recipe r)) :
    OnSheet recipe (node_first_line recipe r + j) j (13 + r - node_side 𝐦) :=
  h.onSheet ((h.lines r hr).2 j hj) (by unfold node_first_line; /-> ⊢ (10 + 2 * ∑ earlier ∈ range r, mode_cut (node_sent recipe earlier) + j - 10) % 2 = j % 2 -/ omega)

end IsRecipe

namespace IsRow

variable (h : IsRow recipe k)
include h

theorem row_lt : node_start shelfRows recipe + k < node_items shelfTiles :=
  (place_lt (shelf := 13) h.mem.2 h.lt).trans_eq h.checks.recipes.1

theorem first_tile_succ :
    node_first_tile recipe (k + 1) = node_first_tile recipe k + node_bands recipe k :=
  start_succ h.row_lt

theorem tile_lt (hb : b < node_bands recipe k) (shelf : ℕ)
    (hs : 8 < shelf ∧ shelf / 2 ≠ 6 := by omega) : 𝐭 < node_items shelf :=
  (place_lt h.row_lt hb).trans_eq (h.checks.recipes.2.1.trans (by clear * - hs; /-> ⊢ node_tiles = node_items shelf -/ grind [node_items]))

theorem bands_le : node_bands recipe k ≤ mode_most_bands :=
  h.bands.trans (h.checks.strengths (h.family_lt _)).bands

/-- The modes of a row are in their own order. -/
theorem start_modes (hb : b ≤ node_bands recipe k) :
    node_start shelfModes 𝐭 = node_mark shelfModes recipe k + mode_cut b := by
  induction b with
  --> hb : 0 ≤ node_bands recipe k
  --> ⊢ node_start 11 (node_first_tile recipe k + 0) = node_mark 11 recipe k + mode_cut 0
  | zero => rw [h.checks.cuts.zero]; /-> ⊢ node_start 11 (node_first_tile recipe k + 0) = node_mark 11 recipe k + 0 -/ rfl
  | succ b ih =>
    --> ih : b ≤ node_bands recipe k → node_start 11 (node_first_tile recipe k + b) = node_mark 11 recipe k + mode_cut b
    --> hb : b + 1 ≤ node_bands recipe k
    --> ⊢ node_start 11 (node_first_tile recipe k + (b + 1)) = node_mark 11 recipe k + mode_cut (b + 1)
    rw [← add_assoc, start_succ (h.tile_lt hb 11), ih (by omega)]
    --> ⊢ node_mark 11 recipe k + mode_cut b + node_size 11 (node_first_tile recipe k + b) = …
    simp [node_size, h.band b hb, node_width, add_assoc,
      (h.checks.cuts.lt_succ (hb.trans h.bands_le)).le]

variable (hb : b < node_bands recipe k)
include hb

theorem tile_row :
    node_tile_row 𝐭 = node_start shelfRows recipe + k ∧ node_tile_recipe 𝐭 = recipe :=
  have row : node_tile_row 𝐭 = _ := owner_eq h.row_lt hb
  ⟨row, (congrArg _ row).trans (owner_eq (shelf := 13) h.mem.2 h.lt)⟩

/-- Mode `n` of a band belongs to its tile. -/
theorem owner_mode (hn : n < node_width b) :
    letI p := node_mark shelfModes recipe k + (mode_cut b + n)
    node_owner shelfModes p = 𝐭 ∧ p - node_start shelfModes 𝐭 = n := by
  rw [← add_assoc, ← h.start_modes hb.le]
  --> ⊢ node_owner 11 (… + n) = node_first_tile recipe k + b ∧ node_start 11 (node_first_tile recipe k + b) + n - node_start 11 (node_first_tile recipe k + b) = n
  exact ⟨owner_eq (h.tile_lt hb 11) (by simpa [node_size, h.band b hb]), by omega⟩

omit hb in
theorem strength_code (hj : j < mode_cut (node_bands recipe k)) :
    node_mode_code (node_mark shelfModes recipe k + j) 1 = node_strength 𝐟 j := by
  obtain ⟨b, hb, mem⟩ :=
    h.checks.cuts.exists_band (i := 2 * j) (n := node_bands recipe k) (by omega)
  --> b : ℕ;  hb : b < node_bands recipe k;  mem : 2 * j ∈ Sharp.band b
  obtain ⟨n, hn, rfl⟩ : ∃ n < node_width b, j = mode_cut b + n := by simpa using mem_band.1 mem
  --> ⊢ node_mode_code (node_mark 11 recipe k + (mode_cut b + n)) 1 = node_strength (node_family 𝐦 (sheetOf recipe k)) (mode_cut b + n)
  simp only [node_mode_code, h.owner_mode hb hn, h.tile_row hb, h.band b hb, one_ne_zero, reduceIte]

/-- The spots and phasors of a tile belong to the first of a run of tiles with the same beam. -/
theorem exists_run :
    ∃ c < node_bands recipe k,
      letI t := node_first_tile recipe k + c
      node_tile_beam t = 𝐁 ∧
      ∀ shelf, shelf = 9 ∨ shelf = 14 →
        node_size shelf t = node_shared shelf 𝐭 ∧
        node_mark shelf recipe 0 + node_first_shared shelf 𝐭 = node_start shelf t := by
  induction b using Nat.strong_induction_on with | _ b ih
  have size (shelf) (hs : shelf = 9 ∨ shelf = 14) :
      letI t := node_first_tile recipe k + b
      node_size shelf t =
        if 0 < b ∧ node_tile_beam (t - 1) = node_tile_beam t then 0 else node_shared shelf t := by
    rcases hs with rfl | rfl <;> simp [node_size, h.band b hb]
  have next (shelf) (hs : shelf = 9 ∨ shelf = 14) := start_succ (h.tile_lt hb shelf)
  --> next : ∀ (shelf : ℕ), shelf = 9 ∨ shelf = 14 → node_start shelf (node_first_tile recipe k + b + 1) = node_start shelf (node_first_tile recipe k + b) + node_size shelf (node_first_tile recipe k + b)
  simp +contextual only [node_first_shared, h.tile_row hb, next, size]
  --> ⊢ ∃ c < node_bands recipe k, … ∧ ∀ (shelf : ℕ), shelf = 9 ∨ shelf = 14 → … ∧ node_mark shelf recipe 0 + ((node_start shelf (node_first_tile recipe k + b) + if 0 < b ∧ node_tile_beam (node_first_tile recipe k + b - 1) = 𝐁 then 0 else node_shared shelf (node_first_tile recipe k + b)) - node_shared shelf (node_first_tile recipe k + b) - node_mark shelf recipe 0) = …
  split_ifs at size ⊢ with same
  --> same : 0 < b ∧ node_tile_beam (node_first_tile recipe k + b - 1) = 𝐁
  --> size : ∀ (shelf : ℕ), shelf = 9 ∨ shelf = 14 → node_size shelf (node_first_tile recipe k + b) = 0
  --> ⊢ ∃ c < node_bands recipe k, … ∧ ∀ (shelf : ℕ), shelf = 9 ∨ shelf = 14 → … ∧ node_mark shelf recipe 0 + (… + 0 - … - node_mark shelf recipe 0) = …
  · obtain ⟨b, rfl⟩ := Nat.exists_eq_add_one.2 same.1
    --> hb : b + 1 < node_bands recipe k
    --> next : ∀ (shelf : ℕ), shelf = 9 ∨ shelf = 14 → node_start shelf (node_first_tile recipe k + (b + 1) + 1) = node_start shelf (node_first_tile recipe k + (b + 1)) + node_size shelf (node_first_tile recipe k + (b + 1))
    --> same : 0 < b + 1 ∧ node_tile_beam (node_first_tile recipe k + (b + 1) - 1) = node_tile_beam (node_first_tile recipe k + (b + 1))
    --> size : ∀ (shelf : ℕ), shelf = 9 ∨ shelf = 14 → node_size shelf (node_first_tile recipe k + (b + 1)) = 0
    --> ⊢ ∃ c < node_bands recipe k, … = node_tile_beam (node_first_tile recipe k + (b + 1)) ∧ ∀ (shelf : ℕ), shelf = 9 ∨ shelf = 14 → … = node_shared shelf (node_first_tile recipe k + (b + 1)) ∧ node_mark shelf recipe 0 + (node_start shelf (node_first_tile recipe k + (b + 1)) + 0 - node_shared shelf (node_first_tile recipe k + (b + 1)) - node_mark shelf recipe 0) = …
    simpa only [node_first_shared, node_shared, node_tile_sources, node_tile_fit, ← same.2,
        h.tile_row (Nat.lt_of_succ_lt hb)] using!
      ih b (by simp) (by omega)
  --> same : ¬(0 < b ∧ node_tile_beam (node_first_tile recipe k + b - 1) = 𝐁)
  --> size : ∀ (shelf : ℕ), shelf = 9 ∨ shelf = 14 → … = …
  --> ⊢ ∃ c < node_bands recipe k, … ∧ ∀ (shelf : ℕ), shelf = 9 ∨ shelf = 14 → … ∧ node_mark shelf recipe 0 + (… + … - … - node_mark shelf recipe 0) = …
  · exact ⟨b, hb, rfl, fun shelf hs => ⟨size _ hs, by simp [mark_le]⟩⟩

/-- The spots of a tile are among those of its recipe. -/
theorem first_spot_mem :
    node_mark shelfSpots recipe 0 + node_first_shared 9 𝐭 + node_sources (node_beam_fit 𝐁) ≤
      node_mark shelfSpots recipe (node_recipe_rows recipe) := by
  obtain ⟨c, hc, -, run⟩ := h.exists_run hb
  --> c : ℕ;  hc : c < node_bands recipe k
  --> run : ∀ (shelf : ℕ), shelf = 9 ∨ shelf = 14 → node_size shelf (node_first_tile recipe k + c) = node_shared shelf (node_first_tile recipe k + b) ∧ node_mark shelf recipe 0 + node_first_shared shelf (node_first_tile recipe k + b) = node_start shelf (node_first_tile recipe k + c)
  have := h.first_tile_succ ▸ first_tile_mono recipe (k + 1) _ h.lt
  --> this : node_first_tile recipe k + node_bands recipe k ≤ node_first_tile recipe (node_recipe_rows recipe)
  refine le_of_eq_of_le ?_ ((start_succ (h.tile_lt hc 9)).ge.trans (start_mono _ (by omega)))
  --> ⊢ … = node_start 9 (node_first_tile recipe k + c) + node_size 9 (node_first_tile recipe k + c)
  simp [run, node_shared, node_tile_sources, node_tile_fit]

/-- From a spot we can find its beam, its source and its row. -/
theorem owner_spot (hs : s < node_sources (node_beam_fit 𝐁)) :
    letI p := node_mark shelfSpots recipe 0 + (node_first_shared 9 𝐭 + s)
    letI t := node_owner shelfSpots p
    node_tile_beam t = 𝐁 ∧ p - node_start shelfSpots t = s ∧
    node_tile_row t = node_start shelfRows recipe + k ∧ node_tile_recipe t = recipe := by
  obtain ⟨c, hc, beam, run⟩ := h.exists_run hb
  --> c : ℕ;  hc : c < node_bands recipe k;  beam : node_tile_beam (node_first_tile recipe k + c) = 𝐁
  --> run : ∀ (shelf : ℕ), shelf = 9 ∨ shelf = 14 → node_size shelf (node_first_tile recipe k + c) = node_shared shelf (node_first_tile recipe k + b) ∧ node_mark shelf recipe 0 + node_first_shared shelf (node_first_tile recipe k + b) = node_start shelf (node_first_tile recipe k + c)
  obtain ⟨size, e⟩ := run 9 (by simp)
  --> size : node_size 9 (node_first_tile recipe k + c) = node_shared 9 (node_first_tile recipe k + b)
  --> e : node_mark 9 recipe 0 + node_first_shared 9 (node_first_tile recipe k + b) = node_start 9 (node_first_tile recipe k + c)
  rw [← add_assoc, e, owner_eq (h.tile_lt hc 9) (hs.trans_eq (size.trans (one_mul _)).symm)]
  --> ⊢ node_tile_beam (node_first_tile recipe k + c) = 𝐁 ∧ node_start 9 (node_first_tile recipe k + c) + s - node_start 9 (node_first_tile recipe k + c) = s ∧ node_tile_row (node_first_tile recipe k + c) = node_start 13 recipe + k ∧ node_tile_recipe (node_first_tile recipe k + c) = recipe
  exact ⟨beam, by omega, h.tile_row hc⟩

end IsRow

namespace IsTile

variable (h : IsTile recipe k b c)
include h

/-- The fields of the codes have enough bits. -/
theorem spot_lt (hs : s < node_sources (node_beam_fit 𝐁)) : node_first_shared 9 𝐭 + s < 8192 := by
  have := And.intro h.row.few (h.row.first_spot_mem h.lt)
  --> this : node_mark 9 recipe (node_recipe_rows recipe) < node_mark 9 recipe 0 + 8192 ∧ node_mark 9 recipe 0 + node_first_shared 9 (node_first_tile recipe k + b) + node_sources (node_beam_fit 𝐁) ≤ node_mark 9 recipe (node_recipe_rows recipe)
  omega

/-- **The code of a spot.** -/
theorem spot_code (hs : s < node_sources (node_beam_fit 𝐁)) :
    letI code := node_third
      (node_spot_code (node_mark shelfSpots recipe 0 + (node_first_shared 9 𝐭 + s)))
    code 0 = sheetOf recipe k % 2 + 2 * (node_flips (node_beam_fit 𝐁) s / 2) ∧
    code 1 = 3 * (node_start shelfSources (node_beam_fit 𝐁) + (2 * s + c % 2)) ∧
    code 2 = node_ray 𝐁 s := by
  simp only [node_spot_code, node_tile_fit, h.row.owner_spot h.lt hs, Nat.add_sub_cancel_left,
    h.part]
  have := place_lt (shelf := 8) (x := 2 * s + c % 2) h.beam.isFit.lt (show _ < 2 * _ by omega)
  --> this : node_start 8 (node_beam_fit 𝐁) + (2 * s + c % 2) < node_end 8  ⊢ (long)
  have := And.intro (flips_lt (node_beam_fit 𝐁) s) h.row.checks.fits.1
  --> this : node_flips (node_beam_fit 𝐁) s < 4 ∧ 3 * node_end 8 ≤ 1048576  ⊢ (long)
  exact triple_eq (by omega) (by omega) _

/-- **The code of a phasor**, for source `s` and the order `n + 1`. -/
theorem phasor_code (hs : s < node_sources (node_beam_fit 𝐁)) (hn : n < node_beam_orders 𝐁) :
    letI code := node_field (node_phasor_code (node_mark shelfPhasors recipe 0 +
      (node_first_shared 14 𝐭 + n * node_sources (node_beam_fit 𝐁) + s)))
    code 0 = node_first_shared 9 𝐭 + s ∧ code 2 = n + 1 := by
  obtain ⟨a, ha, beam, run⟩ := h.row.exists_run h.lt
  --> a : ℕ;  ha : a < node_bands recipe k;  beam : node_tile_beam (node_first_tile recipe k + a) = 𝐁
  --> run : ∀ (shelf : ℕ), shelf = 9 ∨ shelf = 14 → node_size shelf (node_first_tile recipe k + a) = node_shared shelf (node_first_tile recipe k + b) ∧ node_mark shelf recipe 0 + node_first_shared shelf (node_first_tile recipe k + b) = node_start shelf (node_first_tile recipe k + a)
  obtain ⟨size, e⟩ := run 14 (by simp)
  --> size : node_size 14 (node_first_tile recipe k + a) = node_shared 14 (node_first_tile recipe k + b)
  --> e : node_mark 14 recipe 0 + node_first_shared 14 (node_first_tile recipe k + b) = node_start 14 (node_first_tile recipe k + a)
  rw [add_assoc, ← add_assoc, e]
  --> ⊢ node_field (node_phasor_code (node_start 14 (node_first_tile recipe k + a) + (n * node_sources (node_beam_fit 𝐁) + s))) 0 = … ∧ node_field (node_phasor_code (node_start 14 (node_first_tile recipe k + a) + (n * node_sources (node_beam_fit 𝐁) + s))) 2 = n + 1
  simp only [node_phasor_code, owner_eq (h.row.tile_lt ha 14) ((box_lt hn hs).trans_eq size.symm),
    Nat.add_sub_cancel_left, node_tile_sources, node_tile_fit, beam, h.row.tile_row ha, box_eq hs,
    ← (run 9 (by simp)).2, code_eq (h.spot_lt hs), Nat.two_pow_pos, and_self]

/-- **The codes of a lookup and of its corner** give the reading for source `s` and mode `n` of the
band. -/
theorem lookup_code (pair : ℕ) (hs : s < node_sources (node_beam_fit 𝐁)) (hn : n < node_width b) :
    letI code := node_lookup_code (node_start shelfLookups 𝐭 + (s * node_width b + n))
    letI corner := node_corner_code pair
      (node_mark shelfSpots recipe 0 + (node_first_shared 9 𝐭 + s))
    node_field code 0 = node_first_shared 9 𝐭 + s ∧
    ∀ spot,
      letI x := node_third spot
      plateMean pair code (corner + 0x80000000 * x 2) (node_weights (x 0)) (node_weights (x 1)) =
        reading (node_ray 𝐁 s) pair spot (node_flips (node_beam_fit 𝐁) s) (mode_cut b + n) := by
  have plate := (h.beam.ray hs).1
  --> plate : IsPlate (node_ray 𝐁 s) (𝐦 / 10) b
  have band := h.row.band b h.lt
  --> band : node_tile_band (node_first_tile recipe k + b) = b
  have owner := owner_eq (h.row.tile_lt h.lt 10)
    ((box_lt hs hn).trans_eq (by simp [node_size, band, node_tile_sources, node_tile_fit]))
  --> owner : node_owner 10 (node_start 10 (node_first_tile recipe k + b) + (s * node_width b + n)) = node_first_tile recipe k + b
  have step : node_plate_modes (node_ray 𝐁 s) < 512 :=
    tsub_le_self.trans_lt (plate.checks.cuts.lt (plate.bands_le.trans plate.isBank.bands))
  have mode : mode_cut b + n - node_plate_first (node_ray 𝐁 s) < 512 :=
    tsub_le_self.trans_lt
      ((Nat.add_lt_of_lt_sub' hn).trans (plate.checks.cuts.lt (h.lt.trans_le h.row.bands_le)))
  -- The spot and the flags cancel in the difference of the two codes.
  have cancel {i} (lt : i < 512) (x y z spot flags cell) :
      node_code x y z + node_code spot 0 (511 - 0 + flags) + 0x80000000 * cell -
          node_code spot 0 (511 - i + flags) =
        node_code x y (z + cell + i) := by
    unfold node_code; /-> ⊢ x + 8192 * (y + 262144 * z) + (spot + 8192 * (0 + 262144 * (511 - 0 + flags))) + 2147483648 * cell - (spot + 8192 * (0 + 262144 * (511 - i + flags))) = x + 8192 * (y + 262144 * (z + cell + i)) -/ omega
  simp only [node_lookup_code, owner, Nat.add_sub_cancel_left, band, box_eq hn, node_corner_code,
    h.row.owner_spot h.lt hs, node_ray_code, plateMean_eq, cancel mode,
    code_eq (step.trans (by simp)) ((Nat.mul_lt_mul'' plate.angles_lt step).trans_eq (by simp)),
    code_eq (h.spot_lt hs), Nat.two_pow_pos, low_field (n := 512) (Nat.sub_lt_succ 511 _),
    low_field (flips_lt ..), Nat.div_eq_zero_iff_lt two_pos, reading, plateStart, implies_true,
    and_self]

/-- **The two codes of mode `n` of the band.** -/
theorem mode_code (hn : n < node_width b) :
    letI code i := node_field (node_mode_code (node_mark shelfModes recipe k + (mode_cut b + n)) i)
    letI m := node_order (node_list (node_beam_bank 𝐁)) (mode_cut b + n)
    letI count := node_sources (node_beam_fit 𝐁)
    (code 0 0 = count ∧ code 0 1 = m ∧
      code 0 2 = node_first_shared 14 𝐭 + (m - 1) * count + (count - 1)) ∧
    code 2 0 = node_width b ∧ code 2 1 = node_beam_gain 𝐁 ∧
    code 2 2 = node_start shelfLookups 𝐭 -
      node_mark shelfLookups recipe 0 + ((count - 1) * node_width b + n) := by
  have low := h.beam.receives
  --> low : node_beam_bank 𝐁 < node_receivers
  have B := h.row.checks.isReceiver low
  --> B : IsBank (node_beam_bank 𝐁)
  have same (j) : mode_order 𝐟 j = node_order (node_list (node_beam_bank 𝐁)) j := by
    rw [node_order, ite_eq_left (B.role_lt low), h.receiver, Nat.mul_add_div (by simp),
      Nat.div_eq_of_lt (by unfold node_role; omega), add_zero]
  have width : node_width b < 8192 :=
    tsub_le_self.trans_lt ((h.row.checks.cuts.lt (h.beam.band_lt.trans_le B.bands)).trans (by simp))
  simp only [node_mode_code, h.row.owner_mode h.lt hn, h.row.tile_row h.lt, h.row.band b h.lt,
    Nat.reduceEqDiff, ↓reduceIte, same]
  exact ⟨code_eq (h.beam.isFit.few.trans (by simp)) ((h.beam.order_le hn).trans_lt (by simp)) _,
    code_eq width (h.beam.gain_lt.trans (by simp)) _⟩

end IsTile

end Jellium.Sharp.HigherOrder

end

end Jellium.Upper.Sharp.HigherOrder.Recipe

section Jellium.Upper.Sharp.HigherOrder.Row

/-!
# Vectors of which we know the first coordinates

A *row* holds these coordinates, with some errors. In a product of two rows, the errors of each meet
the known coordinates of the other. What remains is at most the product of the two distances from
the true vectors.

This holds in any Hilbert space (`IsModes.norm_inner_sub_le`), and Bessel's inequality bounds those
distances (`IsModes.rowDist_sq_le`). The second half is the calculus of `HasSpanErrors`, which keeps
two kinds of error apart: one within each band, and one from each band to the end of the row.
-/

open Finset Numerics Jellium.Math Jellium.Sharp.LeadingOrder
open scoped ComplexConjugate ComplexInnerProductSpace

noncomputable section

namespace Jellium.Sharp.HigherOrder

variable {H : Type*} [NormedAddCommGroup H] [InnerProductSpace ℂ H] {χ : ℕ → H} {k m n : ℕ}
  {x y δ ε ε' z : ℕ → ℂ} {v w : H} {e e' f r : ℕ → ℕ}

/-- The distance between a vector and a row of `n` coordinates. -/
def rowDist (χ : ℕ → H) (n : ℕ) (x : ℕ → ℂ) (v : H) : ℝ :=
  √(rss (range n) (fun i => ⟪χ i, v⟫ - x i) ^ 2 + ‖projBeyond χ n v‖ ^ 2)

theorem rowDist_nonneg : 0 ≤ rowDist χ n x v := Real.sqrt_nonneg _

theorem norm_projBeyond_le_rowDist : ‖projBeyond χ n v‖ ≤ rowDist χ n x v :=
  Real.le_sqrt_of_sq_le (le_add_of_nonneg_left (sq_nonneg _))

theorem mul_add_mul_le_hypot (a b c d : ℝ) :
    a * c + b * d ≤ √(a ^ 2 + b ^ 2) * √(c ^ 2 + d ^ 2) := by
  simpa using Real.sum_mul_le_sqrt_mul_sqrt univ ![a, b] ![c, d]

namespace IsModes

variable (h : IsModes χ)
include h

theorem _root_.Jellium.Math.IsModes.norm_sub_le_rowDist :
    ‖v - ∑ i ∈ range n, x i • χ i‖ ≤ rowDist χ n x v :=
  Real.le_sqrt_of_sq_le (h.norm_sub_sq_le ..)

/-- What one row misses hardly meets another row. -/
theorem _root_.Jellium.Math.IsModes.norm_inner_rest_le :
    ‖⟪v - ∑ i ∈ range n, x i • χ i, w⟫‖ ≤
      ∑ i ∈ range n, ‖⟪χ i, v⟫ - x i‖ * ‖y i‖ + rowDist χ n x v * rowDist χ n y w := by
  grw [rowDist, rowDist, ← mul_add_mul_le_hypot, ← sum_mul_le_rss, inner_sub_left, h.inner_eq v w n,
    add_sub_right_comm, norm_add_le, norm_inner_le_norm, ← add_assoc, ← sum_add_distrib, sum_inner,
    ← sum_sub_distrib, add_le_add_iff_right]
  --> ⊢ ‖∑ x_1 ∈ range n, ((starRingEnd ℂ) ⟪χ x_1, v⟫ * ⟪χ x_1, w⟫ - ⟪x x_1 • χ x_1, w⟫)‖ ≤ ∑ x_1 ∈ range n, (‖⟪χ x_1, v⟫ - x x_1‖ * ‖y x_1‖ + ‖⟪χ x_1, v⟫ - x x_1‖ * ‖⟪χ x_1, w⟫ - y x_1‖)
  refine norm_sum_le_of_le _ fun i _ => ?_
  --> i : ℕ;  x✝ : i ∈ range n
  --> ⊢ ‖(starRingEnd ℂ) ⟪χ i, v⟫ * ⟪χ i, w⟫ - ⟪x i • χ i, w⟫‖ ≤ ‖⟪χ i, v⟫ - x i‖ * ‖y i‖ + ‖⟪χ i, v⟫ - x i‖ * ‖⟪χ i, w⟫ - y i‖
  grw [inner_smul_left, ← sub_mul, ← map_sub, norm_mul, Complex.norm_conj, ← mul_add,
    ← norm_le_insert']

/-- **The error of a product.** -/
theorem _root_.Jellium.Math.IsModes.norm_inner_sub_le :
    ‖⟪v, w⟫ - ∑ i ∈ range n, conj (x i) * y i‖ ≤
      ∑ i ∈ range n, ‖⟪χ i, v⟫ - x i‖ * ‖y i‖ + ∑ i ∈ range n, ‖⟪χ i, w⟫ - y i‖ * ‖x i‖ +
        rowDist χ n x v * rowDist χ n y w := by
  grw [norm_sub_le_norm_sub_add_norm_sub _ ⟪∑ i ∈ range n, x i • χ i, w⟫, ← inner_sub_left,
    h.norm_inner_rest_le (y := y), add_right_comm, sum_inner, ← sum_sub_distrib, norm_sum_le]
  --> ⊢ … + ∑ i ∈ range n, ‖⟪x i • χ i, w⟫ - (starRingEnd ℂ) (x i) * y i‖ + rowDist χ n x v * rowDist χ n y w ≤ ∑ i ∈ range n, ‖⟪χ i, v⟫ - x i‖ * ‖y i‖ + … + rowDist χ n x v * rowDist χ n y w
  simp only [inner_smul_left, ← mul_sub, norm_mul, Complex.norm_conj, mul_comm ‖x _‖, le_refl]

/-- **A row that has most of the squared norm of its vector is close to it.** -/
theorem _root_.Jellium.Math.IsModes.rowDist_sq_le :
    rowDist χ n x v ^ 2 ≤
      ‖v‖ ^ 2 + 2 * ∑ i ∈ range n, ‖⟪χ i, v⟫ - x i‖ * ‖x i‖ - rss (range n) x ^ 2 := by
  have each (i) (_ : i ∈ range n) : (‖⟪χ i, v⟫ - x i‖ - ‖x i‖) ^ 2 ≤ ‖⟪χ i, v⟫‖ ^ 2 :=
    sq_le_sq.2 (by simpa using abs_norm_sub_norm_le (⟪χ i, v⟫ - x i) (-x i))
  have total := sum_le_sum each
  --> total : ∑ i ∈ range n, (‖⟪χ i, v⟫ - x i‖ - ‖x i‖) ^ 2 ≤ ∑ i ∈ range n, ‖⟪χ i, v⟫‖ ^ 2
  simp only [sub_sq, sum_add_distrib, sum_sub_distrib, mul_assoc, ← mul_sum] at total
  --> total : ∑ x_1 ∈ range n, ‖⟪χ x_1, v⟫ - x x_1‖ ^ 2 - 2 * ∑ i ∈ range n, ‖⟪χ i, v⟫ - x i‖ * ‖x i‖ + ∑ x_1 ∈ range n, ‖x x_1‖ ^ 2 ≤ ∑ i ∈ range n, ‖⟪χ i, v⟫‖ ^ 2
  rw [rowDist, Real.sq_sqrt (by positivity), h.norm_sq_eq v n, rss_sq, rss_sq]
  --> ⊢ ∑ i ∈ range n, ‖⟪χ i, v⟫ - x i‖ ^ 2 + ‖(projBeyond χ n) v‖ ^ 2 ≤ ∑ i ∈ range n, ‖⟪χ i, v⟫‖ ^ 2 + ‖(projBeyond χ n) v‖ ^ 2 + … - ∑ i ∈ range n, ‖x i‖ ^ 2
  linarith

/-- The distance if we cut the row short. -/
theorem _root_.Jellium.Math.IsModes.rowDist_le (le : k ≤ n) :
    rowDist χ k x v ≤ √(rss (Ico k n) x ^ 2 + 2 * ∑ i ∈ Ico k n, ‖⟪χ i, v⟫ - x i‖ * ‖x i‖ +
      rss (range n) (fun i => ⟪χ i, v⟫ - x i) ^ 2 + ‖projBeyond χ n v‖ ^ 2) := by
  have late := sum_le_sum (s := Ico k n) fun i _ =>
    pow_le_pow_left₀ (norm_nonneg _) (norm_le_norm_sub_add ⟪χ i, v⟫ (x i)) 2
  --> late : ∑ i ∈ Ico k n, ‖⟪χ i, v⟫‖ ^ 2 ≤ ∑ i ∈ Ico k n, (‖⟪χ i, v⟫ - x i‖ + ‖x i‖) ^ 2
  have split := sum_range_add_sum_Ico (fun i => ‖⟪χ i, v⟫ - x i‖ ^ 2) le
  --> split : ∑ k ∈ range k, ‖⟪χ k, v⟫ - x k‖ ^ 2 + ∑ k ∈ Ico k n, ‖⟪χ k, v⟫ - x k‖ ^ 2 = ∑ k ∈ range n, ‖⟪χ k, v⟫ - x k‖ ^ 2
  simp only [add_sq, sum_add_distrib, mul_assoc, ← mul_sum, ← rss_sq] at late split
  --> late : (rss (Ico k n) fun i => ⟪χ i, v⟫) ^ 2 ≤ (rss (Ico k n) fun i => ⟪χ i, v⟫ - x i) ^ 2 + 2 * ∑ i ∈ Ico k n, ‖⟪χ i, v⟫ - x i‖ * ‖x i‖ + rss (Ico k n) x ^ 2
  --> split : (rss (range k) fun i => ⟪χ i, v⟫ - x i) ^ 2 + (rss (Ico k n) fun i => ⟪χ i, v⟫ - x i) ^ 2 = (rss (range n) fun i => ⟪χ i, v⟫ - x i) ^ 2
  exact Real.sqrt_le_sqrt (by linarith [h.norm_projBeyond_sq le v])

end IsModes

/-! ### The errors of a row -/

/-- In a row of `n` bands, span `2 b` is band `b`, and span `2 b + 1` goes on to the end. -/
def span (n x : ℕ) : Finset ℕ := places (x / 2) (if x % 2 = 0 then x / 2 + 1 else n)

/-- The errors `ε` of a row of `n` bands behave like a sum of parts, one on each span `x`, with the
norms `e x / 2²⁹`. We state this by pairing them with any `z`. -/
def HasSpanErrors (n : ℕ) (e : ℕ → ℕ) (ε : ℕ → ℂ) : Prop :=
  ∀ z : ℕ → ℂ, ∑ i ∈ range (2 * mode_cut n), ‖ε i‖ * ‖z i‖ ≤
    ∑ x ∈ range (2 * n), e x / 2 ^ 29 * rss (span n x) z

theorem sum_spans (a : ℕ → ℝ) (z : ℕ → ℂ) :
    ∑ x ∈ range (2 * m), a x * rss (span m x) z =
      ∑ b ∈ range m, a (2 * b) * rss (band b) z +
        ∑ b ∈ range m, a (2 * b + 1) * rss (places b m) z := by
  simp [sum_twins, sum_range_succ, span, Nat.mul_add_div, sum_add_distrib, places, band]

namespace HasSpanErrors

theorem zero : HasSpanErrors n (fun _ => 0) fun _ => 0 := by simp [HasSpanErrors]

variable (h : HasSpanErrors n e ε)
include h

theorem mono (a : ℝ) (pos : 0 ≤ a) (each : ∀ i < 2 * mode_cut n, ‖δ i‖ ≤ a * ‖ε i‖)
    (norms : ∀ x < 2 * n, a * e x ≤ f x) : HasSpanErrors n f δ := fun z => by
  --> ⊢ ∑ i ∈ range (2 * mode_cut n), ‖δ i‖ * ‖z i‖ ≤ ∑ x ∈ range (2 * n), ↑(f x) / 2 ^ 29 * rss (span n x) z
  have scaled := mul_le_mul_of_nonneg_left (h z) pos
  --> scaled : a * ∑ i ∈ range (2 * mode_cut n), ‖ε i‖ * ‖z i‖ ≤ a * ∑ x ∈ range (2 * n), ↑(e x) / 2 ^ 29 * rss (span n x) z
  simp only [mul_sum, ← mul_assoc] at scaled
  --> scaled : ∑ x ∈ range (2 * mode_cut n), a * ‖ε x‖ * ‖z x‖ ≤ ∑ x ∈ range (2 * n), a * (↑(e x) / 2 ^ 29) * rss (span n x) z
  refine le_trans (sum_le_sum fun i hi => ?_) (scaled.trans (sum_le_sum fun x hx => ?_))
  --> i : ℕ;  hi : i ∈ range (2 * mode_cut n)  ⊢ ‖δ i‖ * ‖z i‖ ≤ a * ‖ε i‖ * ‖z i‖
  · grw [each i (mem_range.1 hi)]
  --> x : ℕ;  hx : x ∈ range (2 * n)
  --> ⊢ a * (↑(e x) / 2 ^ 29) * rss (span n x) z ≤ ↑(f x) / 2 ^ 29 * rss (span n x) z
  · exact mul_le_mul_of_nonneg_right (by linarith [norms x (mem_range.1 hx)]) rss_nonneg

theorem congr (norms : ∀ x < 2 * n, f x = e x) : HasSpanErrors n f ε :=
  h.mono 1 zero_le_one (by simp) (by simp +contextual [norms])

theorem mul {a : ℂ} (le : ‖a‖ ≤ k / 2 ^ 29) : HasSpanErrors n (node_scale k <| e ·) (a * ε ·) :=
  h.mono _ (norm_nonneg a) (by simp) fun _ _ => le_scale le _

theorem add (h' : HasSpanErrors n e' ε') (each : ∀ i < 2 * mode_cut n, ‖δ i‖ ≤ ‖ε i‖ + ‖ε' i‖) :
    HasSpanErrors n (fun x => e x + e' x) δ := fun z => by
  --> ⊢ ∑ i ∈ range (2 * mode_cut n), ‖δ i‖ * ‖z i‖ ≤ ∑ x ∈ range (2 * n), ↑((fun x => e x + e' x) x) / 2 ^ 29 * rss (span n x) z
  have both := add_le_add (h z) (h' z)
  --> both : ∑ i ∈ range (2 * mode_cut n), ‖ε i‖ * ‖z i‖ + ∑ i ∈ range (2 * mode_cut n), ‖ε' i‖ * ‖z i‖ ≤ ∑ x ∈ range (2 * n), ↑(e x) / 2 ^ 29 * rss (span n x) z + ∑ x ∈ range (2 * n), ↑(e' x) / 2 ^ 29 * rss (span n x) z
  simp only [← sum_add_distrib, ← add_mul, ← add_div, ← Nat.cast_add] at both
  --> both : ∑ x ∈ range (2 * mode_cut n), (‖ε x‖ + ‖ε' x‖) * ‖z x‖ ≤ ∑ x ∈ range (2 * n), ↑(e x + e' x) / 2 ^ 29 * rss (span n x) z
  exact le_trans (sum_le_sum fun i hi => by grw [each i (mem_range.1 hi)]) both

omit h

theorem sum {e : ℕ → ℕ → ℕ} {ε : ℕ → ℕ → ℂ} (h : ∀ j < k, HasSpanErrors n (e j) (ε j)) :
    HasSpanErrors n (∑ j ∈ range k, e j ·) (∑ j ∈ range k, ε j ·) := by
  induction k with
  --> h : ∀ j < 0, HasSpanErrors n (e j) (ε j)
  --> ⊢ HasSpanErrors n (fun x => ∑ j ∈ range 0, e j x) fun x => ∑ j ∈ range 0, ε j x
  | zero => exact zero
  | succ k ih =>
    --> ih : (∀ j < k, HasSpanErrors n (e j) (ε j)) → HasSpanErrors n (fun x => ∑ j ∈ range k, e j x) fun x => ∑ j ∈ range k, ε j x
    --> h : ∀ j < k + 1, HasSpanErrors n (e j) (ε j)
    --> ⊢ HasSpanErrors n (fun x => ∑ j ∈ range (k + 1), e j x) fun x => ∑ j ∈ range (k + 1), ε j x
    simp only [sum_range_succ, Nat.forall_lt_succ_right] at h ⊢
    --> h : (∀ m < k, HasSpanErrors n (e m) (ε m)) ∧ HasSpanErrors n (e k) (ε k)
    --> ⊢ HasSpanErrors n (fun x => ∑ j ∈ range k, e j x + e k x) fun x => ∑ j ∈ range k, ε j x + ε k x
    exact (ih h.1).add h.2 fun _ _ => norm_add_le ..

variable (cuts : HasCuts) (hn : n ≤ mode_most_bands)
include cuts hn

theorem of_bands (h : ∀ b < n, rss (band b) ε ≤ e (2 * b) / 2 ^ 29) :
    HasSpanErrors n e ε := fun z => by
  --> ⊢ ∑ i ∈ range (2 * mode_cut n), ‖ε i‖ * ‖z i‖ ≤ ∑ x ∈ range (2 * n), ↑(e x) / 2 ^ 29 * rss (span n x) z
  rw [sum_spans, cuts.sum_bands hn]
  --> ⊢ ∑ b ∈ range n, ∑ i ∈ band b, ‖ε i‖ * ‖z i‖ ≤ ∑ b ∈ range n, ↑(e (2 * b)) / 2 ^ 29 * rss (band b) z + ∑ b ∈ range n, ↑(e (2 * b + 1)) / 2 ^ 29 * rss (places b n) z
  exact le_add_of_le_of_nonneg
    (sum_le_sum fun b hb =>
      (sum_mul_le_rss ..).trans (mul_le_mul_of_nonneg_right (h b (mem_range.1 hb)) rss_nonneg))
    (by unfold rss; /-> ⊢ 0 ≤ ∑ b ∈ range n, ↑(e (2 * b + 1)) / 2 ^ 29 * √(∑ i ∈ places b n, ‖z i‖ ^ 2) -/ positivity)

/-- An error on the whole row, and a rounding error for each of its at most 1024 words. -/
theorem of_joint {a t : ℝ} (h : rss (range (2 * mode_cut n)) ε ≤ a) (pos : 0 ≤ t)
    (le : a + t * 32 ≤ k / 2 ^ 29) :
    HasSpanErrors n (if · = 1 then k else 0) fun i => (‖ε i‖ + t : ℝ) := by
  obtain rfl | some := n.eq_zero_or_pos
  --> hn : 0 ≤ mode_most_bands;  h : rss (range (2 * mode_cut 0)) ε ≤ a
  --> ⊢ HasSpanErrors 0 (fun x => if x = 1 then k else 0) fun i => ↑(‖ε i‖ + t)
  · simp [HasSpanErrors, cuts.zero]
  --> some : n > 0
  have rounding : rss (range (2 * mode_cut n)) (fun _ => t) ≤ t * 32 := by
    grw [rss_le_card pos fun _ _ => (Real.norm_of_nonneg pos).le, card_range, cuts.lt hn,
      show √(2 * 512 : ℕ) ≤ 32 by norm_num [Real.sqrt_le_iff]]
  --> rounding : (rss (range (2 * mode_cut n)) fun x => t) ≤ t * 32
  intro z
  --> z : ℕ → ℂ
  --> ⊢ ∑ i ∈ range (2 * mode_cut n), ‖(fun i => ↑(‖ε i‖ + t)) i‖ * ‖z i‖ ≤ ∑ x ∈ range (2 * n), ↑((fun x => if x = 1 then k else 0) x) / 2 ^ 29 * rss (span n x) z
  grw [sum_mul_le_rss, sum_eq_single_of_mem 1 (mem_range.2 (by omega)) (by simp +contextual)]
  --> ⊢ (rss (range (2 * mode_cut n)) fun i => ↑(‖ε i‖ + t)) * rss (range (2 * mode_cut n)) z ≤ ↑((fun x => if x = 1 then k else 0) 1) / 2 ^ 29 * rss (span n 1) z
  refine mul_le_mul ((rss_le_add h rounding fun i _ => ?_).trans le)
    (by simp [span, cuts.places_zero]) rss_nonneg (by positivity)
  --> i : ℕ;  x✝ : i ∈ range (2 * mode_cut n)  ⊢ ‖↑(‖ε i‖ + t)‖ ≤ ‖ε i‖ + ‖t‖
  grw [Complex.norm_real, norm_add_le, norm_norm]

include h

/-- We may restrict the errors to some places of the first `m` bands. -/
theorem restrict {s : Finset ℕ} (le : m ≤ n) (hs : s ⊆ range (2 * mode_cut m)) (z : ℕ → ℂ) :
    ∑ i ∈ s, ‖ε i‖ * ‖z i‖ ≤ ∑ x ∈ range (2 * m), e x / 2 ^ 29 * rss (span m x ∩ s) z := by
  have part := h fun i => if i ∈ s then z i else 0
  --> part : ∑ i ∈ range (2 * mode_cut n), ‖ε i‖ * ‖if i ∈ s then z i else 0‖ ≤ ∑ x ∈ range (2 * n), ↑(e x) / 2 ^ 29 * rss (span n x) fun i => if i ∈ s then z i else 0
  simp only [rss, apply_ite norm, norm_zero, mul_ite, mul_zero, ite_pow, zero_pow two_ne_zero,
    sum_ite_mem,
    inter_eq_right.2 (hs.trans (range_mono (mul_le_mul_right (cuts.mono hn le) 2)))] at part
  --> part : ∑ x ∈ s, ‖ε x‖ * ‖z x‖ ≤ ∑ x ∈ range (2 * n), ↑(e x) / 2 ^ 29 * √(∑ i ∈ span n x ∩ s, ‖z i‖ ^ 2)
  rw [← sum_subset (range_mono (mul_le_mul_right le 2)) fun x hx late => by
    --> x : ℕ;  hx : x ∈ range (2 * n);  late : x ∉ range (2 * m)
    --> ⊢ ↑(e x) / 2 ^ 29 * √(∑ i ∈ span n x ∩ s, ‖z i‖ ^ 2) = 0
    have := cuts.mono (n := x / 2) (b := m) (by grind) (by grind)
    --> this : mode_cut m ≤ mode_cut (x / 2)
    simp [show span n x ∩ s = ∅ by clear * - this hs; grind [span, places]]] at part
  --> part : ∑ x ∈ s, ‖ε x‖ * ‖z x‖ ≤ ∑ x ∈ range (2 * m), ↑(e x) / 2 ^ 29 * √(∑ i ∈ span n x ∩ s, ‖z i‖ ^ 2)
  exact part.trans <| sum_le_sum fun x _ =>
    mul_le_mul_of_nonneg_left (rss_subset (by clear * - hs; grind [span, places])) (by positivity)

theorem take (le : m ≤ n) : HasSpanErrors m e ε :=
  fun z => (h.restrict cuts hn le le_rfl z).trans <|
    sum_le_sum fun _ _ => by grw [rss_subset inter_subset_left]

/-- What the errors do to a product with a row whose norms are `r`. -/
theorem sum_le (le : m ≤ n) (hz : ∀ x < 2 * m, rss (span m x) z ≤ r x / 2 ^ 29) :
    ∑ i ∈ range (2 * mode_cut m), ‖ε i‖ * ‖z i‖ ≤ (∑ x ∈ range (2 * m), e x * r x : ℕ) / 2 ^ 58 :=
  (h.take cuts hn le z).trans (sum_le_units fun x hx => mul_le_units le_rfl (hz x hx) rss_nonneg)

/-- Weights make the errors of the later bands smaller. -/
theorem damp {s : ℕ → ℝ} {c : ℕ → ℕ} (small : ∀ b < n, ∀ i ∈ places b n, |s i| ≤ c b / 2 ^ 20) :
    HasSpanErrors n (fun x => node_damp (c (x / 2)) (e x)) fun i => s i * ε i := fun z => by
  --> ⊢ ∑ i ∈ range (2 * mode_cut n), ‖(fun i => ↑(s i) * ε i) i‖ * ‖z i‖ ≤ ∑ x ∈ range (2 * n), ↑((fun x => node_damp (c (x / 2)) (e x)) x) / 2 ^ 29 * rss (span n x) z
  refine le_of_eq_of_le (sum_congr rfl fun i _ => by simp only [norm_mul]; /-> i : ℕ;  x✝ : i ∈ range (2 * mode_cut n)  ⊢ ‖↑(s i)‖ * ‖ε i‖ * ‖z i‖ = ‖ε i‖ * (‖↑(s i)‖ * ‖z i‖) -/ ring)
    ((h fun i => s i * z i).trans (sum_le_sum fun x hx => ?_))
  --> x : ℕ;  hx : x ∈ range (2 * n)  ⊢ (↑(e x) / 2 ^ 29 * rss (span n x) fun i => ↑(s i) * z i) ≤ …
  rw [mem_range] at hx
  --> hx : x < 2 * n
  have inside : span n x ⊆ places (x / 2) n := cuts.places_subset hn le_rfl (by grind) (by grind)
  grw [rss_le_mul (y := z) (by positivity) fun i hi => norm_mul_le_of_le
      ((Complex.norm_real _).trans_le (small (x / 2) (by omega) i (inside hi))) le_rfl,
    mul_left_comm, ← mul_assoc]
  --> ⊢ ↑(c (x / 2)) / 2 ^ 20 * (↑(e x) / 2 ^ 29) * rss (span n x) z ≤ …
  exact mul_le_mul_of_nonneg_right (le_damp _ le_rfl) rss_nonneg

/-- The norm of all errors. Those of the single bands are orthogonal, and the others add up. -/
theorem rss_le :
    rss (range (2 * mode_cut n)) ε ≤
      (node_root (∑ b ∈ range n, node_sq (e (2 * b))) + ∑ b ∈ range n, e (2 * b + 1) : ℕ) /
        2 ^ 29 := by
  have square := h ε
  --> square : ∑ i ∈ range (2 * mode_cut n), ‖ε i‖ * ‖ε i‖ ≤ ∑ x ∈ range (2 * n), ↑(e x) / 2 ^ 29 * rss (span n x) ε
  have late (b) (hb : b ∈ range n) : e (2 * b + 1) / 2 ^ 29 * rss (places b n) ε ≤
      e (2 * b + 1) / 2 ^ 29 * rss (range (2 * mode_cut n)) ε := by
    grw [← cuts.places_zero, rss_subset (cuts.places_subset hn zero_le (mem_range.1 hb).le le_rfl)]
  grw [sum_spans, sum_le_sum late,
    Real.sum_mul_le_sqrt_mul_sqrt (g := fun b => rss (band b) ε)] at square
  --> square : … ≤ √(∑ i ∈ range n, (↑(e (2 * i)) / 2 ^ 29) ^ 2) * √(∑ i ∈ range n, rss (band i) ε ^ 2) + ∑ i ∈ range n, ↑(e (2 * i + 1)) / 2 ^ 29 * rss (range (2 * mode_cut n)) ε
  simp only [rss_sq, ← cuts.sum_bands hn, ← sq, ← sum_mul] at square
  --> square : ∑ x ∈ range (2 * mode_cut n), ‖ε x‖ ^ 2 ≤ … * √(∑ i ∈ range (2 * mode_cut n), ‖ε i‖ ^ 2) + (∑ i ∈ range n, ↑(e (2 * i + 1)) / 2 ^ 29) * rss (range (2 * mode_cut n)) ε
  rw [← rss, ← rss_sq, ← add_mul, sq] at square
  --> square : rss (range (2 * mode_cut n)) ε * rss (range (2 * mode_cut n)) ε ≤ (… + ∑ i ∈ range n, ↑(e (2 * i + 1)) / 2 ^ 29) * rss (range (2 * mode_cut n)) ε
  obtain zero | pos := (rss_nonneg (s := range (2 * mode_cut n)) (x := ε)).eq_or_lt'
  --> zero : rss (range (2 * mode_cut n)) ε = 0
  · exact zero.trans_le (by positivity)
  --> pos : 0 < rss (range (2 * mode_cut n)) ε
  exact (le_of_mul_le_mul_right square pos).trans <|
    add_le_units (sqrt_le_node_root (sum_le_units fun _ _ => sq_le_node_sq le_rfl))
      (sum_le_units fun _ _ => le_rfl)

end HasSpanErrors

end Jellium.Sharp.HigherOrder

end

end Jellium.Upper.Sharp.HigherOrder.Row

section Jellium.Upper.Sharp.HigherOrder.Call

/-!
# Following a recipe

From here on, the definitions repeat the inner functions of `node_call` in `Jobs.py`. First we
locate all sources, look them up in their plates, and add them up. The call gives up if a source is
off its plate.

A *call* is the use of one recipe at one node. Its results here are *rows*, each of which holds the
overlaps of a list of one dipole with one function of the other. The main statement is
`Call.Faces.gathers`.
-/

open Finset Numerics Jellium.Math Jellium.Kick Jellium.Dipoles Jellium.Sharp.Sea
  Jellium.Sharp.LeadingOrder
open scoped ComplexConjugate ComplexInnerProductSpace

noncomputable section

namespace Jellium.Sharp.HigherOrder

/-- The arguments of a call: a recipe for a pair of shells, and the hole `e` that we expand. The
words `tilt`, `lean` and `turned` give the directions of the two dipoles, and `level` and `rise` the
vector between their middles. `ket` and `bra` are the echoes of both holes, with the error
`slip`. -/
structure Call where
  (pair recipe e tilt lean turned level rise ket bra slip : ℕ)

variable {fit b c i k s σ sheet : ℕ} {g g' : RigidMotion} {F G : Family} {v : Orbital}

theorem transport_change (g g' : RigidMotion) (w : Orbital) :
    transport g' (transport (g.trans g'.symm) w) = transport g w :=
  have ⟨_, h⟩ := exists_hasValues w
  ((h.transport _).transport g').unique (h.transport g) (by simp)

theorem inner_transport_transport (g g' : RigidMotion) (v w : Orbital) :
    ⟪transport g' v, transport g w⟫ = ⟪v, transport (g.trans g'.symm) w⟫ := by
  rw [← transport_change g g', inner_transport]

/-- The three depths of a source. -/
theorem IsFit.near_source (h : IsFit fit c) (hs : s < node_sources fit) :
    letI depth i := node_source_depth (3 * (node_start shelfSources fit + (2 * s + c % 2)) + i)
    HasDepths (sourcePlace fit (c % 2) s) (depth 0) (depth 1) (depth 2) := by
  obtain ⟨pos, le⟩ := h.radius_mem s hs
  --> pos : 0 < node_radius (node_source_radius fit s);  le : node_radius (node_source_radius fit s) ≤ 32
  have size : ‖sourcePlace fit (c % 2) s‖ ≤ 32 := by
    rwa [sourcePlace, norm_map, norm_onAxis, abs_of_pos pos]
  refine ⟨size, fun i => ?_⟩
  --> i : Fin (Nat.succ 0).succ.succ
  --> ⊢ |↑(![… 0, … 1, … 2] i) - 16777216 * (32 - (sourcePlace fit (c % 2) s).ofLp i)| ≤ 0.51
  convert near_depth ((PiLp.norm_apply_le _ i).trans size) using 4
  --> ⊢ … i = node_depth ((sourcePlace fit (c % 2) s).ofLp i)
  simp +decide only [node_source_depth, mul_comm 3, box_eq (n := 3), Nat.add_sub_cancel_left,
    twin_eq (mem_range.2 (c.mod_lt two_pos)), sourcePlace_apply,
    owner_eq (shelf := 8) (x := 2 * s + c % 2) h.lt (show _ < 2 * node_sources fit by omega)]
  --> ⊢ ![node_depth (node_source_place fit (c % 2) s 0), node_depth (node_source_place fit (c % 2) s 1), node_depth (node_source_place fit (c % 2) s 2)] i = node_depth (node_source_place fit (c % 2) s ↑i)
  fin_cases i <;> rfl

namespace Call

variable (C : Call)

/-- The menu of the call's recipe. -/
abbrev menu : ℕ := node_menu C.recipe

/-- Whether the call is for a direct entry (0), for exchange (1), or for a joint determinant (2). -/
abbrev kind : ℕ := node_kind C.menu

/-- Whether the guest is the first dipole (0) or the second (1). -/
abbrev side : ℕ := node_side C.menu

/-- The family of the guest's amplitude. -/
abbrev guest : ℕ := node_guest C.menu

/-- The family of the host's amplitude. -/
abbrev host : ℕ := node_host C.menu

/-- The number of bands in row `k`. -/
abbrev bands (k : ℕ) : ℕ := node_bands C.recipe k

/-- The family in whose modes row `k` is. -/
abbrev family (k : ℕ) : ℕ := node_family C.menu (sheetOf C.recipe k)

/-- Where the codes of row `k` begin, in the pair's part of a shelf. -/
def mark (shelf k : ℕ) : ℕ := node_mark shelf C.recipe k - node_base shelf C.pair

/-- The change of frame from one side to the other. -/
def column (side k axis : ℕ) : ℕ :=
  if side = 0 then node_column C.tilt (light_conj C.turned)
    (light_mul (light_conj C.turned) C.level light_zero) C.rise (light_conj C.lean) k axis
  else node_column C.lean C.turned (light_minus C.level) (light_minus C.rise)
    (light_conj C.tilt) k axis

/-- Where the other dipole sees a point of the guest (0) or of the host (1). -/
def moved (sender x y z axis : ℕ) : ℕ :=
  letI lane j := transform (C.column j) x y z axis
  if node_side C.menu = sender then lane 0 else lane 1

/-- Where the other dipole sees the source with this code. -/
def sourceLane (code : ℕ) : ℕ → ℕ :=
  letI depth i := node_source_depth (node_third code 1 + i)
  C.moved (node_third code 0 % 2) (depth 0) (depth 1) (depth 2)

/-- The azimuth of source `p`, and its distance from the receiver's axis. -/
def bearing (p : ℕ) : ℕ :=
  let code := node_spot_code (node_base shelfSpots C.pair + (C.mark shelfSpots 0 + p))
  node_bearing (node_third code 0 - 1) (C.sourceLane code 0) (C.sourceLane code 1)

/-- The place of source `p` on its plate, or 0 if it lies outside. -/
def spot (p : ℕ) : ℕ :=
  let code := node_spot_code (node_base shelfSpots C.pair + (C.mark shelfSpots 0 + p))
  let polar k := node_upper k (C.sourceLane code 2) (C.bearing p / 0x800000)
  node_spot (node_third code 2) (polar 0)
    (if node_third code 0 < 2 then polar 1 else 0x80000000 - polar 1)

/-- The distance (0) and the polar angle (1) at which the host sees bead `s` of the guest. -/
def bead (k s : ℕ) : ℕ :=
  letI lane := C.moved 0 0x20000000 0x20000000 (node_bead (C.guest / 2) s)
  node_upper k (lane 2) (node_polar 0 (lane 0) (lane 1))

/-- Lookup number `p`: the value of a plate for one source and one mode. -/
def value (p : ℕ) : ℕ :=
  let code := node_lookup_code (node_base shelfLookups C.pair + (C.mark shelfLookups 0 + p))
  let corner := node_corner_code C.pair
    (node_base shelfSpots C.pair + (C.mark shelfSpots 0 + node_field code 0))
  let x := node_third (C.spot (node_field code 0))
  plateMean C.pair code (corner + 0x80000000 * x 2) (node_weights (x 0)) (node_weights (x 1))

/-- Phasor number `p`: the cosine and the sine of one order times the azimuth of one source. -/
def phasors (p : ℕ) : ℕ :=
  let code := node_field
    (node_phasor_code (node_base shelfPhasors C.pair + (C.mark shelfPhasors 0 + p)))
  node_phasor (code 2 * C.bearing (code 0))

/-- The sum over the sources, for the cosine (0) or the sine (1) of one mode. -/
def gather (p part : ℕ) : ℕ :=
  let code i := node_field (node_mode_code (node_base shelfModes C.pair + p) i)
  gatherWord (code 2 1) (code 0 0) (code 0 1) part (C.value <| node_back · (code 2 2) (code 2 0))
    (C.phasors <| code 0 2 - ·)

/-- The sum over the sources, for place `i` of row `k`. -/
abbrev gathered (k i : ℕ) : ℕ := C.gather (C.mark shelfModes k + i / 2) (i % 2)

/-- The error that the beams make in span `x` of row `k`. -/
abbrev tileError (k x : ℕ) : ℕ := node_tile_error (2 * node_first_tile C.recipe k + x)

/-- The list that receives in row `k`. -/
abbrev list (k : ℕ) : ℕ := 9 * C.family k + node_role (sheetOf C.recipe k)

/-- The norm of the part of `z` that the error of span `x` of row `k` meets. -/
def exposed (k x : ℕ) (z : ℕ → ℂ) : ℝ :=
  if x % 2 = 0 then rss (span (C.bands k) x) z
  else rss (group (C.list k) (C.bands k) (x / 2)) fun i => presence (C.list k) i * z i

/-- The plates are in range, and all sources lie on them. -/
abbrev Succeeds : Prop :=
  spoilt C.pair + ∑ p ∈ range (C.mark shelfSpots (node_recipe_rows C.recipe) - C.mark shelfSpots 0),
    (1 - C.spot p) = 0

/-- The call locates the points of a sender that is moved by `g`, for a receiver that is moved by
`g'`. -/
def Sees (sender : ℕ) (g g' : RigidMotion) : Prop :=
  ‖g.trans g'.symm 0‖ ≤ node_reach ∧
  ∃ a b c d e, IsChange a b c d e (g.trans g'.symm) ∧
    C.moved sender = transform (node_column a b c d e)

/-- The call follows a valid recipe of its own pair, and finds all sources on their plates. -/
structure Runs : Prop extends IsRecipe C.recipe where
  pair : C.menu / 10 = C.pair
  succeeds : C.Succeeds

/-- On the sheets of parity `σ` the family `F` receives what `G` sends, and on the others it sends
to `G`. -/
structure Faces (σ : ℕ) (F G : Family) : Prop where
  runs : C.Runs
  lt : σ < 2
  numbers : node_family C.menu σ = F.number ∧ node_family C.menu (1 - σ) = G.number
  sees : C.Sees σ G.motion F.motion ∧ C.Sees (1 - σ) F.motion G.motion

/-- Row `k` of the call is in the modes of `F`. -/
structure Has (k : ℕ) (F : Family) : Prop where
  runs : C.Runs
  row : IsRow C.recipe k
  number : C.family k = F.number

/-- The sums over the sources of row `k` are the coordinates of `v` in the modes of `F`, up to the
errors of its tiles. -/
structure Gathers (k : ℕ) (F : Family) (v : Orbital) : Prop extends C.Has k F where
  plain : ¬IsRelay k
  meets (z : ℕ → ℂ) :
    ∑ i ∈ range (2 * mode_cut (C.bands k)), ‖⟪F.mode i, v⟫ - centre (C.gathered k i)‖ * ‖z i‖ ≤
      ∑ x ∈ range (2 * C.bands k), C.tileError k x / 2 ^ 29 * C.exposed k x z

variable {C}

namespace Has

variable (h : C.Has k F)
include h

theorem cuts : HasCuts := h.runs.checks.cuts

theorem valid : F.Valid := ⟨h.runs.checks.toShellChecks, h.number ▸ h.runs.family_lt _⟩

theorem bands_le : C.bands k ≤ mode_bands F.number := h.number ▸ h.row.bands

theorem lt_count (hi : i < 2 * mode_cut (C.bands k)) : i < 2 * mode_count F.number :=
  hi.trans_le (h.valid.cut_le h.bands_le)

theorem lt_of_mem (hb : b < C.bands k) (hi : i ∈ band b) : i < 2 * mode_cut (C.bands k) :=
  h.cuts.lt_of_mem h.row.bands_le hb hi

theorem norm_inner_le (i : ℕ) (v : Orbital) : ‖⟪F.mode i, v⟫‖ ≤ ‖v‖ := by
  grw [norm_inner_le_norm, h.valid.isModes.norm_le, one_mul]

theorem group_subset (hb : b < C.bands k) : group c (C.bands k) b ⊆ places b (C.bands k) :=
  h.cuts.places_subset h.row.bands_le le_rfl (by unfold node_until; omega) (min_le_right ..)

end Has

/-- The errors of a gathered row, without the presences and the groups. This is enough for most
rows. -/
theorem Gathers.hasSpanErrors (h : C.Gathers k F v) :
    HasSpanErrors (C.bands k) (C.tileError k) fun i => ⟪F.mode i, v⟫ - centre (C.gathered k i) :=
  fun z => by
    --> ⊢ ∑ i ∈ range (2 * mode_cut (C.bands k)), ‖(fun i => ⟪F.mode i, v⟫ - centre (C.gathered k i)) i‖ * ‖z i‖ ≤ ∑ x ∈ range (2 * C.bands k), ↑(C.tileError k x) / 2 ^ 29 * rss (span (C.bands k) x) z
    refine (h.meets z).trans (sum_le_sum fun x hx => mul_le_mul_of_nonneg_left ?_ (by positivity))
    --> x : ℕ;  hx : x ∈ range (2 * C.bands k)  ⊢ C.exposed k x z ≤ rss (span (C.bands k) x) z
    rw [exposed, span]
    --> ⊢ (if x % 2 = 0 then rss (places (x / 2) (if x % 2 = 0 then x / 2 + 1 else C.bands k)) z else rss (group (C.list k) (C.bands k) (x / 2)) fun i => ↑(presence (C.list k) i) * z i) ≤ rss (places (x / 2) (if x % 2 = 0 then x / 2 + 1 else C.bands k)) z
    split
    --> h✝ : x % 2 = 0  ⊢ rss (places (x / 2) (x / 2 + 1)) z ≤ rss (places (x / 2) (x / 2 + 1)) z
    · rfl
    --> h✝ : ¬x % 2 = 0  ⊢ (rss … …) ≤ rss (places (x / 2) (C.bands k)) z
    refine (rss_subset (h.group_subset (Nat.div_lt_of_lt_mul (mem_range.1 hx)))).trans
      (rss_mono fun i _ => ?_)
    --> i : ℕ;  x✝ : i ∈ places (x / 2) (C.bands k)  ⊢ ‖↑(presence (C.list k) i) * z i‖ ≤ ‖z i‖
    grw [norm_mul, Complex.norm_of_nonneg (presence_mem ..).1.le, (presence_mem ..).2, one_mul]

namespace Runs

local notation "𝐭" => node_first_tile C.recipe k + b
local notation "𝐁" => node_tile_beam (node_first_tile C.recipe k + b)
local notation "𝐬" => node_first_shared 9 (node_first_tile C.recipe k + b)

variable (h : C.Runs)
include h

theorem base_add (shelf k p : ℕ) (hs : ¬shelf < 9 := by decide) :
    node_base shelf C.pair + (C.mark shelf k + p) = node_mark shelf C.recipe k + p := by
  rw [mark, ← add_assoc, Nat.add_sub_cancel' (h.pair ▸ h.base_le shelf k hs)]

/-- The lanes of a point of one dipole, as the other sees it. -/
theorem near_moved {p : Space} {x y z : ℕ} (S : C.Sees σ g g') (hp : HasDepths p x y z) :
    HasLanes (g.trans g'.symm p) (C.moved σ x y z) :=
  have ⟨reach, _, _, _, _, _, change, e⟩ := S
  e ▸ change.hasLanes (reach.trans h.checks.reach_le) hp

/-- The spot of a source tells where it or its image lies, as seen by the receiving dipole. -/
theorem isSpot (T : IsTile C.recipe k b c) (S : C.Sees (sheetOf C.recipe k % 2) g g')
    (s : ℕ) (hs : s < node_sources (node_beam_fit 𝐁)) :
    letI y := g.trans g'.symm (sourcePlace (node_beam_fit 𝐁) (c % 2) s)
    IsSpot (node_ray 𝐁 s) (C.spot (𝐬 + s)) (C.bearing (𝐬 + s))
      (if node_flips (node_beam_fit 𝐁) s < 2 then y else -y) := by
  have near := h.checks.space (h.near_moved S (T.beam.isFit.near_source hs))
  have pos : 0 < C.spot (𝐬 + s) := by
    have := And.intro (T.row.first_spot_mem T.lt)
      (And.intro (h.base_add shelfSpots 0 0) (h.base_add shelfSpots (node_recipe_rows C.recipe) 0))
    --> this : node_mark 9 C.recipe 0 + node_first_shared 9 (node_first_tile C.recipe k + b) + node_sources (node_beam_fit (node_tile_beam (node_first_tile C.recipe k + b))) ≤ node_mark 9 C.recipe (node_recipe_rows C.recipe) ∧ node_base 9 C.pair + (C.mark 9 0 + 0) = node_mark 9 C.recipe 0 + 0 ∧ node_base 9 C.pair + (C.mark 9 (node_recipe_rows C.recipe) + 0) = node_mark 9 C.recipe (node_recipe_rows C.recipe) + 0
    exact pos_of_sum (by omega) (Nat.eq_zero_of_add_eq_zero_left h.succeeds)
  simp only [spot, bearing, bearing_div, sourceLane, h.base_add shelfSpots, T.spot_code hs,
    low_field (Nat.mod_lt _ two_pos)] at pos ⊢
  have le (x y) := (h.checks.upper x y).1
  --> le : ∀ (x y : ℕ), node_upper 1 x y ≤ 2147483648  ⊢ (long)
  refine (T.beam.ray hs).1.isSpot (by split; exacts [le .., tsub_le_self]) (isBearing _ _ _) ?_ pos
  split <;> simp (disch := omega) only [ite_eq_left, ite_eq_right]
  --> h✝ : node_flips (node_beam_fit (node_tile_beam (node_first_tile C.recipe k + b))) s < 2  ⊢ (long)
  · exact near
  --> h✝ : ¬node_flips (node_beam_fit (node_tile_beam (node_first_tile C.recipe k + b))) s < 2  ⊢ (long)
  · rwa [← neg_polar (le ..), ← neg_sub', norm_neg]

/-- The codes lead to the lookups and phasors that the beam asks for. -/
theorem gathered_eq (T : IsTile C.recipe k b c) (hi : i ∈ band b) :
    C.gathered k i = tileWord 𝐁 C.pair (C.spot <| 𝐬 + ·) (C.bearing <| 𝐬 + ·) i := by
  obtain ⟨n, hn, e⟩ := mem_band.1 hi
  --> n : ℕ;  hn : n < node_width b;  e : i / 2 = mode_cut b + n
  simp only [gathered, gather, tileWord, e, h.base_add shelfModes, T.mode_code hn]
  refine gatherWord_reflect (fun s hs => ?_) fun pos s hs => ?_
  --> s : ℕ;  hs : s < node_sources (node_beam_fit (node_tile_beam (node_first_tile C.recipe k + b)))
  --> ⊢ (long)
  · have := And.intro (mark_le 10 C.recipe k b)
      (Nat.mul_le_mul_right (node_width b) (Nat.le_sub_one_of_lt hs))
    --> this : node_mark 10 C.recipe 0 ≤ node_start 10 (node_first_tile C.recipe k + b) ∧ s * node_width b ≤ (node_sources (node_beam_fit (node_tile_beam (node_first_tile C.recipe k + b))) - 1) * node_width b
    --> ⊢ (long)
    rw [value, h.base_add shelfLookups, back_eq, Nat.sub_mul _ s,
      show node_mark shelfLookups C.recipe 0 + _ =
          node_start shelfLookups 𝐭 + (s * node_width b + n) by omega]
    simp only [h.base_add shelfSpots, T.lookup_code C.pair hs hn]
  --> pos : ¬node_order (node_list (node_beam_bank (node_tile_beam (node_first_tile C.recipe k + b)))) (mode_cut b + n) = 0
  --> s : ℕ;  hs : s < node_sources (node_beam_fit (node_tile_beam (node_first_tile C.recipe k + b)))
  --> ⊢ (long)
  · rw [Nat.add_sub_assoc tsub_le_self, Nat.sub_sub_self (by omega)]
    --> ⊢ C.phasors (node_first_shared 14 (node_first_tile C.recipe k + b) + (node_order (node_list (node_beam_bank …)) (mode_cut b + n) - 1) * node_sources (node_beam_fit (node_tile_beam (node_first_tile C.recipe k + b))) + s) = node_phasor (node_order (node_list (node_beam_bank (node_tile_beam (node_first_tile C.recipe k + b)))) (mode_cut b + n) * C.bearing (… + s))
    simp only [phasors, h.base_add shelfPhasors, Nat.sub_one_add_one pos,
      T.phasor_code hs ((Nat.sub_one_lt pos).trans_le (le_min_iff.1 (T.beam.order_le hn)).2)]

end Runs

namespace Faces

variable (h : C.Faces σ F G)
include h

theorem symm : C.Faces (1 - σ) G F :=
  have e : σ = 1 - (1 - σ) := by have := h.lt; /-> this : σ < 2 -/ omega
  ⟨h.runs, by omega, e ▸ h.numbers.symm, e ▸ h.sees.symm⟩

theorem family_eq (sheet : ℕ) (parity : sheet % 2 = σ := by omega) :
    node_family C.menu sheet = F.number := by simp [← h.numbers.1, node_family, ← parity]

theorem valid : F.Valid := ⟨h.runs.checks.toShellChecks, h.numbers.1 ▸ h.runs.family_lt _⟩

/-- The first rows are in the modes of the host and of the guest in turn. -/
theorem has (k : ℕ) (hk : k < 9 ∧ k % 2 = σ := by omega) : C.Has k F :=
  ⟨h.runs, (h.runs.row k).1,
    h.family_eq _ (by rw [(h.runs.row k).sheet, node_sheet]; /-> ⊢ (if k = 0 then 6 else if k = 1 then 9 else if 4 ≤ k ∧ k < 9 then k % 2 else if node_kind (node_menu C.recipe) = 0 then if k = 2 then 4 else if k = 3 then 11 else 2 else if k = 2 then 8 else if k = 3 then 7 else 1) % 2 = σ -/ split_ifs <;> omega)⟩

/-- **A row holds the overlaps of a list of `F` with one function of `G`.** -/
theorem gathers (row : OnSheet C.recipe k c sheet) (role role' : ℕ)
    (codes : ¬IsRelay k ∧ sheet % 2 = σ ∧ node_role sheet = role ∧ node_sender sheet = role')
    (small : ‖v‖ ≤ 3.9)
    (hv : ∀ i < 2 * mode_count F.number, ⟪F.list role i, G.list role' c⟫ = ⟪F.mode i, v⟫) :
    C.Gathers k F v := by
  obtain ⟨row, rfl, tile⟩ := row
  --> row : IsRow C.recipe k;  tile : ¬IsRelay k → ∀ b < node_bands C.recipe k, IsTile C.recipe k b c
  --> codes : ¬IsRelay k ∧ sheetOf C.recipe k % 2 = σ ∧ node_role (sheetOf C.recipe k) = role ∧ node_sender (sheetOf C.recipe k) = role'
  obtain ⟨plain, rfl, rfl, rfl⟩ := codes
  --> plain : ¬IsRelay k;  h : C.Faces (sheetOf C.recipe k % 2) F G
  --> hv : ∀ i < 2 * mode_count F.number, ⟪F.list (node_role (sheetOf C.recipe k)) i, G.list (node_sender (sheetOf C.recipe k)) c⟫ = ⟪F.mode i, v⟫
  replace tile := tile plain
  --> tile : ∀ b < node_bands C.recipe k, IsTile C.recipe k b c
  have has : C.Has k F := ⟨h.runs, row, h.family_eq _ rfl⟩
  have H := h.runs.checks
  --> H : NodeChecks
  refine ⟨has, plain, fun z => ?_⟩
  -- Each band pays for its misfit up to the end of its group, unless the band before it has paid.
  --> z : ℕ → ℂ
  --> ⊢ ∑ i ∈ range (2 * mode_cut (C.bands k)), ‖⟪F.mode i, v⟫ - centre (C.gathered k i)‖ * ‖z i‖ ≤ ∑ x ∈ range (2 * C.bands k), ↑(C.tileError k x) / 2 ^ 29 * C.exposed k x z
  let misfit b i := ‖unfitted (node_beam_bank (node_tile_beam (node_first_tile C.recipe k)))
    (node_tile_fit (node_first_tile C.recipe k + b)) c (G.motion.trans F.motion.symm) i‖ * ‖z i‖
  let paid b := if b = 0 then 0 else
    ∑ i ∈ places b (min (node_until (C.list k) (b - 1)) (C.bands k)), misfit (b - 1) i
  have pos (b) : 0 ≤ paid b := by positivity
  refine le_of_add_le_of_nonneg_left (b := paid (C.bands k) - paid 0) ?_ (sub_nonneg.2 (pos _))
  --> ⊢ … + (paid (C.bands k) - paid 0) ≤ …
  rw [has.cuts.sum_bands row.bands_le, sum_twins, ← sum_range_sub, ← sum_add_distrib]
  --> ⊢ ∑ x ∈ range (node_bands C.recipe k), (∑ i ∈ band x, … + (paid (x + 1) - paid x)) ≤ ∑ j ∈ range (C.bands k), ∑ e ∈ range 2, ↑(C.tileError k (2 * j + e)) / 2 ^ 29 * C.exposed k (2 * j + e) z
  refine sum_le_sum fun b hb => ?_
  --> b : ℕ;  hb : b ∈ range (node_bands C.recipe k)
  --> ⊢ ∑ i ∈ band b, … + (paid (b + 1) - paid b) ≤ ∑ e ∈ range 2, ↑(C.tileError k (2 * b + e)) / 2 ^ 29 * C.exposed k (2 * b + e) z
  rw [mem_range] at hb
  --> hb : b < node_bands C.recipe k
  have T := tile b hb
  --> T : IsTile C.recipe k b c
  have split : ∑ i ∈ band b, misfit b i + paid (b + 1) =
      ∑ i ∈ group (C.list k) (C.bands k) b, misfit b i :=
    sum_Ico_consecutive _ (mul_le_mul_right (has.cuts.lt_succ (hb.trans_le row.bands_le)).le 2)
      (mul_le_mul_right
        (has.cuts.mono (min_le_of_right_le row.bands_le) (le_min (le_max_left ..) hb)) 2)
  -- The errors of the plates belong to this band alone.
  have own : ∑ i ∈ band b, ‖⟪F.mode i, v⟫ - centre (C.gathered k i)‖ * ‖z i‖ ≤
      node_beam_error (node_tile_beam (node_first_tile C.recipe k + b)) b 0 / 2 ^ 29 *
          rss (band b) z +
        ∑ i ∈ band b, misfit b i := by
    obtain ⟨own, le, each⟩ := (h.runs.pair ▸ T.beam).exists_own
      (H.toShellChecks.lists (H.isReceiver T.beam.receives) (h.family_eq _ rfl ▸ T.receiver))
      (H.toShellChecks.lists T.beam.isFit.isBank
        (h.symm.family_eq (sheetOf C.recipe k + 1) ▸ T.sender))
      h.sees.1.1 (Nat.eq_zero_of_add_eq_zero_right h.runs.succeeds) (h.runs.isSpot T h.sees.1)
    --> own : ℕ → ℝ
    --> le : rss (band b) own ≤ ↑(node_beam_error (node_tile_beam (node_first_tile C.recipe k + b)) b 0) / 2 ^ 29
    grw [← mul_le_mul_of_nonneg_right le rss_nonneg, ← sum_mul_le_rss, ← sum_add_distrib]
    --> ⊢ ∑ i ∈ band b, ‖⟪F.mode i, v⟫ - centre (C.gathered k i)‖ * ‖z i‖ ≤ ∑ x ∈ band b, (‖own x‖ * ‖z x‖ + misfit b x)
    refine sum_le_sum fun i hi => ?_
    --> i : ℕ;  hi : i ∈ band b
    --> ⊢ ‖⟪F.mode i, v⟫ - centre (C.gathered k i)‖ * ‖z i‖ ≤ ‖own i‖ * ‖z i‖ + misfit b i
    have small := (has.norm_inner_le i v).trans small
    --> small : ‖⟪F.mode i, v⟫‖ ≤ 3.9
    rw [← hv i (has.lt_count (has.lt_of_mem hb hi)), Family.list, Family.list,
      inner_transport_transport] at small ⊢
    --> small : ‖⟪listed (9 * F.number + node_role (sheetOf C.recipe k)) i, (transport (AffineIsometryEquiv.trans G.motion (AffineIsometryEquiv.symm F.motion))) (listed (9 * G.number + node_sender (sheetOf C.recipe k)) c)⟫‖ ≤ 3.9
    --> ⊢ ‖⟪listed (9 * F.number + node_role (sheetOf C.recipe k)) i, (transport (AffineIsometryEquiv.trans G.motion (AffineIsometryEquiv.symm F.motion))) (listed (9 * G.number + node_sender (sheetOf C.recipe k)) c)⟫ - centre (C.gathered k i)‖ * ‖z i‖ ≤ ‖own i‖ * ‖z i‖ + misfit b i
    grw [h.runs.gathered_eq T hi, each i hi small, add_mul, ← Real.le_norm_self, T.bank]
    --> ⊢ own i * ‖z i‖ + ‖unfitted (node_beam_bank (node_tile_beam (node_first_tile C.recipe k))) (node_beam_fit (node_tile_beam (node_first_tile C.recipe k + b))) c … i‖ * ‖z i‖ ≤ own i * ‖z i‖ + misfit b i
    rfl
  -- One use of Bessel's inequality covers the misfit in the whole group.
  have joint := T.beam.isFaint (n := C.bands k)
    (le_of_forall_lt fun a ha => T.bank ▸ (tile a ha).bank ▸ (tile a ha).beam.band_lt) hb
    (G.motion.trans F.motion.symm) z
  rw [T.receiver, T.bank] at joint
  simp +contextual only [node_tile_error, exposed, ← add_assoc, ← mul_add, twin_eq]
  simp only [sum_range_succ, sum_range_zero, row.band b hb, T.receiver, zero_ne_one, one_ne_zero,
    false_and, true_and, ↓reduceIte, zero_add]
  grw [own, add_assoc, ← add_sub_assoc, split]
  refine add_le_add (by simp [span, places, band]) ?_
  split_ifs with same
  --> same : 0 < b ∧ node_tile_fit (node_first_tile C.recipe k + b - 1) = node_tile_fit (node_first_tile C.recipe k + b) ∧ node_until (9 * node_family (node_menu C.recipe) (sheetOf C.recipe k) + node_role (sheetOf C.recipe k)) (b - 1) = node_until (9 * node_family (node_menu C.recipe) (sheetOf C.recipe k) + node_role (sheetOf C.recipe k)) b
  --> ⊢ ∑ i ∈ group (C.list k) (C.bands k) b, misfit b i - paid b ≤ ↑0 / 2 ^ 29 * rss (group (C.list k) (C.bands k) b) fun i => ↑(presence (C.list k) i) * z i
  · simp [paid, misfit, same.1.ne', same.2, ← Nat.add_sub_assoc same.1]
  --> same : ¬(0 < b ∧ node_tile_fit (node_first_tile C.recipe k + b - 1) = node_tile_fit (node_first_tile C.recipe k + b) ∧ node_until (9 * node_family (node_menu C.recipe) (sheetOf C.recipe k) + node_role (sheetOf C.recipe k)) (b - 1) = node_until (9 * node_family (node_menu C.recipe) (sheetOf C.recipe k) + node_role (sheetOf C.recipe k)) b)
  --> ⊢ ∑ i ∈ group (C.list k) (C.bands k) b, misfit b i - paid b ≤ ↑(node_beam_error (node_tile_beam (node_first_tile C.recipe k + b)) b 1) / 2 ^ 29 * rss (group (C.list k) (C.bands k) b) fun i => ↑(presence (C.list k) i) * z i
  · exact (sub_le_self _ (pos b)).trans joint

end Faces

end Call

end Jellium.Sharp.HigherOrder

end

end Jellium.Upper.Sharp.HigherOrder.Call

section Jellium.Upper.Sharp.HigherOrder.Coordinate

/-!
# The coordinates of a call, their norms and their errors

All rows lie in one table. Most of them are plain sums over sources, and two take in a multiple of
another row. The coordinates of a relay are products of other rows.

The definitions continue to repeat `node_call` of `Jobs.py`. A *damped* coordinate has been
multiplied by its mode's strength. A *mass* is a squared norm, in units of `2⁻⁵⁸`, while norms and
errors have the unit `2⁻²⁹`. `Row.lean` explains spans, and `Relay.lean` explains relays and lines.

`Holds k F v` says that row `k` stands for the vector `v`. The main statements are `Gathers.holds`,
`Gathers.mixes` and `Has.rounds_inner`.
-/

open Finset Numerics Jellium.Math Jellium.Kick Jellium.Dipoles Jellium.Sharp.LeadingOrder
open scoped ComplexConjugate ComplexInnerProductSpace

noncomputable section

namespace Jellium.Sharp.HigherOrder.Call

variable (C : Call)

/-- The first tile of row `k`. -/
def start (k : ℕ) : ℕ := node_first_tile C.recipe k - node_first_tile C.recipe 0

/-- The first mode of tile `t`. -/
def offset (t : ℕ) : ℕ :=
  node_start shelfModes (node_first_tile C.recipe 0 + t) - node_mark shelfModes C.recipe 0

/-- The first mode of row `k`. -/
abbrev place (k : ℕ) : ℕ := C.offset (C.start k)

/-- The row of tile `t`. -/
abbrev rowOf (t : ℕ) : ℕ :=
  node_tile_row (node_first_tile C.recipe 0 + t) - node_start shelfRows C.recipe

/-- The strength of mode `i` after `p`. -/
abbrev strength (p i : ℕ) : ℕ :=
  node_mode_code (node_base shelfModes C.pair + (C.mark shelfModes 0 + p + i)) 1

/-- The shell of the nearer (0) or the farther (1) hole. -/
def shell (i : ℕ) : ℕ := (if i * C.kind = 1 then C.host else C.guest) / 2

/-- How much the other kick changes the overlap of hole `i` with itself. -/
def echo (i : ℕ) : ℕ :=
  letI x := if i = C.e then C.ket else C.bra
  if (C.e + i * C.kind) % 2 = 0 then x else light_conj x

/-- The word for `z + 1`, less the mean of the other kick over hole `i`. -/
def lag (i z : ℕ) : ℕ := light_mul (C.echo i) (node_inverse (C.shell i) 0) z

/-- The error of `lag`, in units of `2⁻³²`. -/
def lagSlip (i z : ℕ) : ℕ :=
  light_mul_slip (C.lag i z) (C.echo i) (C.slip + 8)
    (node_inverse (C.shell i) 0) (node_inverse (C.shell i) 1) 0

/-- These two rows take in a multiple of row `8 + k / 2`. -/
abbrev IsMixed (k : ℕ) : Prop := k = 0 ∨ k = 2 + C.kind

/-- The words of the first four rows. -/
def mixed (p : ℕ) : ℕ :=
  letI opens := 2 * C.place (2 + C.kind)
  letI mix i q :=
    node_mix (C.lag i light_zero) (C.gathered incomingNear q) (C.gathered rowNearHost p)
  if p < 2 * C.place 1 then mix 0 p else if opens ≤ p ∧ p < 2 * C.place (3 + C.kind) then
    mix 1 (2 * C.place 9 - 2 * C.place 8 + (p - opens)) else C.gathered rowNearHost p

/-- The words of all rows but the relays. -/
def result (p : ℕ) : ℕ :=
  if p < 2 * C.place 4 then C.mixed p else C.gathered incomingNear (p - 2 * C.place 8)

/-- A total over both places `e` of each mode `j` in the first `n` bands, with the strengths of
row `l`. -/
def total (l n : ℕ) (term : (e j : ℕ) → ℕ) : ℕ :=
  ∑ j ∈ range (mode_cut n), node_weigh (C.strength (C.place l) j) (∑ e ∈ range 2, term e j)

/-- The word for the totals of the two parts. -/
def weighed (l n : ℕ) (term : (part e j : ℕ) → ℕ) : ℕ :=
  node_narrow 0x40000 (2 * mode_cut n) (C.total l n (term 0)) (C.total l n (term 1))

/-- A term of the product of two rows of the table `T`. -/
def crossed (T : ℕ → ℕ) (k l part e j : ℕ) : ℕ :=
  node_cross part (T (2 * C.place k + e + 2 * j)) (T (2 * C.place l + e + 2 * j))

/-- The bands that two rows have in common. -/
abbrev common (k l : ℕ) : ℕ := min (C.bands k) (C.bands l)

/-- The word for the product of the rows `k` and `l`, with the strengths between them. -/
def innerWord (k l : ℕ) : ℕ := C.weighed l (C.common k l) (C.crossed C.result k l)

/-- The first line of the matrix for relay `k`. -/
abbrev lines (k : ℕ) : ℕ := node_first_line C.recipe (2 * (k / 6))

/-- How many bands of its origin the relay carries. -/
abbrev carried (k : ℕ) : ℕ := C.bands (node_other k)

/-- Word `i` of a line, which may be missing. -/
def lineWord (l i : ℕ) : ℕ := if C.bands l = 0 then light_zero else C.result (2 * C.place l + i)

/-- Coordinate `i` of a relay that combines the lines, with the damped coordinates of its origin. -/
def combined (k i : ℕ) : ℕ := C.weighed (node_origin k) (C.carried k) fun part e j =>
  node_times part (C.lineWord (C.lines k + e + 2 * j) i)
    (C.result (2 * C.place (node_origin k) + e + 2 * j))

/-- Coordinate `i` of relay `k`. A relay to the sender of the lines takes their products with its
origin, and the other one combines them. -/
def relayWord (k i : ℕ) : ℕ :=
  if k % 2 = C.side then C.innerWord (C.lines k + i) (node_origin k) else C.combined k i

/-- The words of all four relays. -/
def relayed (p : ℕ) : ℕ :=
  letI q := 2 * C.place 4 + p
  letI k := if q < 2 * C.place 5 then 4 else if q < 2 * C.place 6 then 5
    else if q < 2 * C.place 7 then 6 else 7
  C.relayWord k (q - 2 * C.place k)

/-- The words of all rows, one after another. -/
def coordinate (p : ℕ) : ℕ :=
  if p < 2 * C.place 4 ∨ 2 * C.place 8 ≤ p then C.result p else C.relayed (p - 2 * C.place 4)

/-- Coordinate `i` of row `k`. -/
def plain (k i : ℕ) : ℂ := centre (C.coordinate (2 * C.place k + i))

/-- Coordinate `i` of row `k`, times its strength. -/
def damped (k i : ℕ) : ℂ := placeStrength (C.family k) i * C.plain k i

/-- The exact product of two rows. -/
def product (k l : ℕ) : ℂ :=
  ∑ i ∈ range (2 * mode_cut (C.common k l)), conj (C.plain k i) * C.damped l i

/-- The mass of a mode. -/
def square (p : ℕ) : ℕ :=
  node_square (C.coordinate (2 * p)) + node_square (C.coordinate (2 * p + 1))

/-- The plain (even) or damped (odd) mass of a tile. -/
def mass (x : ℕ) : ℕ :=
  letI p := C.offset (x / 2)
  ∑ i ∈ range (C.offset (x / 2 + 1) - p),
    if x % 2 = 0 then C.square (p + i) else node_shrink (C.strength p i) (C.square (p + i))

/-- The plain (0) or damped (1) mass of `n` tiles, from tile `t` on. -/
def masses (weighted t n : ℕ) : ℕ := ∑ b ∈ range n, C.mass (2 * t + weighted + 2 * b)

/-- The norm of a span. -/
def root (weighted x : ℕ) : ℕ :=
  node_root <|
    C.masses weighted (x / 2) (if x % 2 = 0 then 1 else C.start (C.rowOf (x / 2) + 1) - x / 2)

/-- What the mixing adds to the errors of a row. -/
def mixedError (i x : ℕ) : ℕ :=
  node_scale (light_size (C.lag i light_zero)) (C.tileError (8 + i) x) +
    if x = 1 then C.lagSlip i light_zero / 4 + 33 else 0

/-- The error of the product of line `l` with the origin of a relay. -/
def wrong (k l : ℕ) : ℕ :=
  (∑ x ∈ range (2 * C.bands l), C.tileError l x * C.root 1 (2 * C.start (node_origin k) + x)) /
    0x20000000 + 5

/-- The error of band `b` of a relay whose coordinates are products with lines. -/
def innerError (k b : ℕ) : ℕ :=
  node_root <|
    ∑ j ∈ range (2 * node_width b), node_sq (C.wrong k (C.lines k + (2 * mode_cut b + j)))

/-- The errors of a combination of lines. -/
def combinedError (k x : ℕ) : ℕ :=
  letI q := C.place (node_origin k)
  ∑ j ∈ range (2 * mode_cut (C.carried k)),
      (if C.bands (C.lines k + j) = 0 then 0 else
        node_scale (node_damp (C.strength q (j / 2)) (light_size (C.result (2 * q + j))))
          (C.tileError (C.lines k + j) x)) +
    if x = 1 then 128 else 0

/-- The error of span `x` of any row `k`. -/
def rowError (k x : ℕ) : ℕ :=
  if ¬IsRelay k then C.tileError k x + if C.IsMixed k then C.mixedError (k / 2) x else 0
  else if k % 2 ≠ C.side then C.combinedError k x
  else if x % 2 = 0 then C.innerError k (x / 2) else 0

/-- The errors of the spans of all rows, one after another. -/
def error (p : ℕ) : ℕ := C.rowError (C.rowOf (p / 2)) (p - 2 * C.start (C.rowOf (p / 2)))

/-- What the true errors of row `k` do to a product with `n` bands of `z`. -/
abbrev harm (k : ℕ) (F : Family) (v : Orbital) (n : ℕ) (z : ℕ → ℂ) : ℝ :=
  ∑ i ∈ range (2 * mode_cut n), ‖⟪F.mode i, v⟫ - C.plain k i‖ * ‖z i‖

/-- The row holds the coordinates of `v`. For row 2 we remember the weights of the misfit. -/
structure Holds (k : ℕ) (F : Family) (v : Orbital) : Prop extends C.Has k F where
  errs : HasSpanErrors (C.bands k) (C.error <| 2 * C.start k + ·)
    fun i => ⟪F.mode i, v⟫ - C.plain k i
  keen : k = 2 → ∀ z, C.harm k F v (C.bands k) z ≤
    ∑ x ∈ range (2 * C.bands k), (C.tileError k x / 2 ^ 29 * C.exposed k x z +
      (C.rowError k x - C.tileError k x) / 2 ^ 29 * rss (span (C.bands k) x) z)

variable {a b e i j k l n p x w : ℕ} {F : Family} {u v : Orbital}

theorem first_add_start (b : ℕ) :
    node_first_tile C.recipe 0 + (C.start k + b) = node_first_tile C.recipe k + b := by
  rw [start, ← add_assoc, Nat.add_sub_cancel' (first_tile_mono _ 0 k)]

theorem mark_add_place (k : ℕ) :
    node_mark shelfModes C.recipe 0 + C.place k = node_mark shelfModes C.recipe k := by
  rw [place, offset, ← add_zero (C.start k), C.first_add_start]
  --> ⊢ node_mark 11 C.recipe 0 + (node_start 11 (node_first_tile C.recipe k + 0) - node_mark 11 C.recipe 0) = node_mark 11 C.recipe k
  exact Nat.add_sub_cancel' (mark_mono _ _ 0 k)

theorem place_mono (h : k ≤ l) : C.place k ≤ C.place l := by
  linarith [C.mark_add_place k, C.mark_add_place l, mark_mono 11 C.recipe k l]

theorem square_eq (k j : ℕ) :
    ∑ e ∈ range 2, ‖C.plain k (2 * j + e)‖ ^ 2 = C.square (C.place k + j) / 2 ^ 58 := by
  simp [sum_range_succ, square, cast_square, plain, mul_add, add_assoc, add_div]

variable {C}

theorem Runs.mark_eq (h : C.Runs) (k : ℕ) :
    C.mark shelfModes 0 + C.place k = C.mark shelfModes k := by
  linarith [h.base_add shelfModes 0 0, h.base_add shelfModes k 0, C.mark_add_place k]

namespace Has

variable (h : C.Has k F)
include h

theorem start_succ : C.start (k + 1) = C.start k + C.bands k := by
  linarith [C.first_add_start (k := k) 0, C.first_add_start (k := k + 1) 0, h.row.first_tile_succ]

theorem offset_eq (hb : b ≤ C.bands k) : C.offset (C.start k + b) = C.place k + mode_cut b := by
  rw [offset, C.first_add_start, h.row.start_modes hb, ← C.mark_add_place k]
  --> ⊢ node_mark 11 C.recipe 0 + C.place k + mode_cut b - node_mark 11 C.recipe 0 = C.place k + mode_cut b
  omega

/-- Where a span of the row is among those of all rows. -/
theorem span_eq (hx : x < 2 * C.bands k) :
    (2 * C.start k + x) / 2 = C.start k + x / 2 ∧
    (2 * C.start k + x) % 2 = x % 2 ∧ C.rowOf (C.start k + x / 2) = k := by
  rw [rowOf, C.first_add_start, (h.row.tile_row (Nat.div_lt_of_lt_mul hx)).1]
  --> ⊢ … ∧ (2 * C.start k + x) % 2 = x % 2 ∧ node_start 13 C.recipe + k - node_start 13 C.recipe = k
  omega

theorem error_eq (hx : x < 2 * C.bands k) : C.error (2 * C.start k + x) = C.rowError k x := by
  simp only [error, h.span_eq hx, Nat.add_sub_cancel_left]

theorem strength_eq (hj : j < mode_cut (C.bands k)) :
    C.strength (C.place k) j = node_strength (C.family k) j := by
  rw [strength, h.runs.mark_eq, h.runs.base_add shelfModes, h.row.strength_code hj]

theorem cut_le (hn : n ≤ C.bands k) : 2 * mode_cut n ≤ 2 * mode_cut (C.bands k) :=
  mul_le_mul_right (h.cuts.mono h.row.bands_le hn) 2

section

variable (hi : i < 2 * mode_cut (C.bands k))
include hi

/-- The words are in the order of their rows. -/
theorem word_lt (l : ℕ) : 2 * C.place k + i < 2 * C.place l ↔ k < l := by
  have next : C.place (k + 1) = _ := (congrArg _ h.start_succ).trans (h.offset_eq le_rfl)
  --> next : C.place (k + 1) = C.place k + mode_cut (C.bands k)
  obtain le | le : k + 1 ≤ l ∨ l ≤ k := by omega
  all_goals have := C.place_mono le; omega

theorem plain_eq (plain : ¬IsRelay k) : C.plain k i = centre (C.result (2 * C.place k + i)) := by
  rw [Call.plain, coordinate, ite_eq_left (by rw [← not_lt, h.word_lt hi, h.word_lt hi]; /-> ⊢ k < 4 ∨ ¬k < 8 -/ omega)]

theorem plain_relay (relay : IsRelay k) : C.plain k i = centre (C.relayWord k i) := by
  simp only [plain, coordinate, relayed, ← not_lt, h.word_lt hi,
    Nat.add_sub_cancel' (not_lt.1 (mt (h.word_lt hi 4).1 (by omega)))]
  --> ⊢ centre (if k < 4 ∨ ¬k < 8 then C.result (2 * C.place k + i) else C.relayWord (if k < 5 then 4 else if k < 6 then 5 else if k < 7 then 6 else 7) (2 * C.place k + i - 2 * C.place (if k < 5 then 4 else if k < 6 then 5 else if k < 7 then 6 else 7))) = centre (C.relayWord k i)
  obtain rfl | rfl | rfl | rfl : k = 4 ∨ k = 5 ∨ k = 6 ∨ k = 7 := by omega
  --> ⊢ centre (if 4 < 4 ∨ ¬4 < 8 then C.result (2 * C.place 4 + i) else C.relayWord (if 4 < 5 then 4 else if 4 < 6 then 5 else if 4 < 7 then 6 else 7) (2 * C.place 4 + i - 2 * C.place (if 4 < 5 then 4 else if 4 < 6 then 5 else if 4 < 7 then 6 else 7))) = centre (C.relayWord 4 i)
  all_goals simp

/-- A row that is no relay holds what it has gathered, if necessary mixed with a second row. -/
theorem plain_gathered (plain : ¬IsRelay k) :
    C.plain k i = centre (if C.IsMixed k then
      node_mix (C.lag (k / 2) light_zero) (C.gathered (8 + k / 2) i) (C.gathered k i)
      else C.gathered k i) := by
  have word (l k p) (eq : 2 * C.place l + p = 2 * C.place k + i) :
      C.gathered l p = C.gathered k i :=
    have := And.intro (h.runs.mark_eq l) (h.runs.mark_eq k)
    congrArg₂ C.gather (by omega) (by omega)
  have zero : C.place 0 = 0 := by linarith [C.mark_add_place 0]
  have kind : C.kind ≤ 2 := min_le_right ..
  have := And.intro (@place_mono C 8 9) (@place_mono C 8 k)
  --> this : (8 ≤ 9 → C.place 8 ≤ C.place 9) ∧ (8 ≤ k → C.place 8 ≤ C.place k)
  simp only [h.plain_eq hi plain, result, mixed, ← not_lt, h.word_lt hi]
  obtain rfl | e | _ | _ : k = 0 ∨ k = 2 + C.kind ∨ ¬C.IsMixed k ∧ k < 4 ∨ 8 ≤ k := by omega
  all_goals simp (disch := omega) only [ite_eq_left, ite_eq_right]
  --> ⊢ centre (node_mix (C.lag 0 light_zero) (C.gathered 8 (2 * C.place 0 + i)) (C.gathered 0 (2 * C.place 0 + i))) = centre (node_mix (C.lag (0 / 2) light_zero) (C.gathered (8 + 0 / 2) i) (C.gathered 0 i))
  · rw [word 8 8 _ (by omega), word 0 0 _ (by omega)]
  --> h : C.Has k F;  hi : i < 2 * mode_cut (C.bands k);  plain : ¬IsRelay k
  --> this : (8 ≤ 9 → C.place 8 ≤ C.place 9) ∧ (8 ≤ k → C.place 8 ≤ C.place k);  e : k = 2 + C.kind
  --> ⊢ centre (node_mix (C.lag 1 light_zero) (C.gathered 8 (2 * C.place 9 - 2 * C.place 8 + (2 * C.place k + i - 2 * C.place (2 + C.kind)))) (C.gathered 0 (2 * C.place k + i))) = centre (node_mix (C.lag (k / 2) light_zero) (C.gathered (8 + k / 2) i) (C.gathered k i))
  · rw [← e, word 8 9 _ (by omega), word 0 k _ (by omega), show k / 2 = 1 by omega]
  --> h : C.Has k F;  hi : i < 2 * mode_cut (C.bands k);  plain : ¬IsRelay k
  --> this : (8 ≤ 9 → C.place 8 ≤ C.place 9) ∧ (8 ≤ k → C.place 8 ≤ C.place k);  h✝ : ¬C.IsMixed k ∧ k < 4
  --> ⊢ centre (C.gathered 0 (2 * C.place k + i)) = centre (C.gathered k i)
  all_goals rw [word _ k _ (by omega)]

end

/-! ### Products -/

/-- The checker's total for a sum over the damped coordinates, with any factors `y`. -/
theorem total_spec {term : ℕ → ℕ → ℕ} {y : ℕ → ℂ} (hn : n ≤ C.bands k)
    (each : ∀ e j, e + 2 * j < 2 * mode_cut n →
      Total 1 (term e j) (reIm p (y (e + 2 * j) * C.plain k (e + 2 * j)))) :
    Total (2 * mode_cut n) (C.total k n term)
      (reIm p (∑ i ∈ range (2 * mode_cut n), y i * C.damped k i)) 515 := by
  rw [sum_twins, map_sum]
  --> ⊢ Total (2 * mode_cut n) (C.total k n term) (∑ x ∈ range (mode_cut n), (reIm p) (∑ e ∈ range 2, y (2 * x + e) * C.damped k (2 * x + e))) 515
  refine .sum fun j hj => ?_
  --> j : ℕ;  hj : j < mode_cut n
  --> ⊢ Total 2 (node_weigh (C.strength (C.place k) j) (∑ e ∈ range 2, term e j)) ((reIm p) (∑ e ∈ range 2, y (2 * j + e) * C.damped k (2 * j + e))) 515
  have lt := hj.trans_le (h.cuts.mono h.row.bands_le hn)
  --> lt : j < mode_cut (node_bands C.recipe k)
  have le := h.number ▸ h.valid.strength_le_one (i := j) (by linarith [h.valid.cut_le h.bands_le])
  --> le : node_strength (C.family k) j ≤ 1048576
  rw [h.strength_eq lt]
  --> ⊢ Total 2 (node_weigh (node_strength (C.family k) j) (∑ e ∈ range 2, term e j)) … 515
  refine Eq.subst (motive := (Total 2 _ · 515)) ?_
    ((Total.sum (n := 2) fun e _ => each e j (by omega)).weigh le)
  --> ⊢ ↑(node_strength (C.family k) j) / 2 ^ 20 * ∑ j_1 ∈ range 2, (reIm p) (y (j_1 + 2 * j) * C.plain k (j_1 + 2 * j)) = (reIm p) …
  rw [← map_sum, ← smul_eq_mul, ← map_smul, smul_sum]
  --> ⊢ (reIm p) (∑ x ∈ range 2, (↑(node_strength (C.family k) j) / 2 ^ 20) • (y (x + 2 * j) * C.plain k (x + 2 * j))) = …
  refine congrArg _ (sum_congr rfl fun e he => ?_)
  --> e : ℕ;  he : e ∈ range 2  ⊢ … • (y (e + 2 * j) * C.plain k (e + 2 * j)) = …
  simp only [damped, placeStrength, twin_eq he, Complex.real_smul, add_comm e, mul_left_comm]

/-- The word approximates the sum of the damped coordinates with the weights `y`. -/
theorem rounds_weighed {term : ℕ → ℕ → ℕ → ℕ} {y : ℕ → ℂ} (plain : ¬IsRelay k) (hn : n ≤ C.bands k)
    (each : ∀ p e j, e + 2 * j < 2 * mode_cut n →
      Total 1 (term p e j)
        (reIm p (y (e + 2 * j) * centre (C.result (2 * C.place k + e + 2 * j))))) :
    Rounds (C.weighed k n term) (∑ i ∈ range (2 * mode_cut n), y i * C.damped k i) 4 := by
  have totals (p) := h.total_spec (p := p) (term := term p) (y := y) hn fun e j lt => by
    --> p e j : ℕ;  lt : e + 2 * j < 2 * mode_cut n
    --> ⊢ Total 1 (term p e j) ((reIm p) (y (e + 2 * j) * C.plain k (e + 2 * j)))
    rw [h.plain_eq (lt.trans_le (h.cut_le hn)) plain, ← add_assoc]; /-> ⊢ Total 1 (term p e j) ((reIm p) (y (e + 2 * j) * centre (C.result (2 * C.place k + e + 2 * j)))) -/ exact each p e j lt
  --> totals : ∀ (p : ℕ), Total (2 * mode_cut n) (C.total k n (term p)) ((reIm p) (∑ i ∈ range (2 * mode_cut n), y i * C.damped k i)) 515
  have rounds := (totals 0).narrow (totals 1) (d := 0x40000) (by simp)
  --> rounds : Rounds (node_narrow 262144 (2 * mode_cut n) (C.total k n (term 0)) (C.total k n (term 1))) ((2 ^ 18 / ↑262144) • ∑ i ∈ range (2 * mode_cut n), y i * C.damped k i) (1.42 * (515 * ↑(2 * mode_cut n) / ↑262144 + 0.5))
  rw [show (2 ^ 18 / (0x40000 : ℕ) : ℝ) = 1 by norm_num, one_smul] at rounds
  --> rounds : Rounds … (∑ i ∈ range (2 * mode_cut n), y i * C.damped k i) …
  exact rounds.mono (by grw [h.cuts.lt (hn.trans h.row.bands_le)]; /-> ⊢ 1.42 * (515 * ↑(2 * 512) / ↑262144 + 0.5) ≤ 4 -/ norm_num)

/-- **The word for a product of two rows** is right to four times its last bit. -/
theorem rounds_inner (h' : C.Has l F) (plain : ¬IsRelay k ∧ ¬IsRelay l := by omega) :
    Rounds (C.innerWord k l) (C.product k l) 4 :=
  h'.rounds_weighed plain.2 (min_le_right ..) fun p e j lt => by
    --> ⊢ Total 1 (C.crossed C.result k l p e j) ((reIm p) ((starRingEnd ℂ) (C.plain k (e + 2 * j)) * centre (C.result (2 * C.place l + e + 2 * j))))
    rw [h.plain_eq (lt.trans_le (h.cut_le (min_le_left ..))) plain.1, ← add_assoc]
    --> ⊢ Total 1 (C.crossed C.result k l p e j) ((reIm p) ((starRingEnd ℂ) (centre (C.result (2 * C.place k + e + 2 * j))) * …))
    exact total_cross ..

/-! ### Norms -/

/-- The plain masses are exact, and the damped ones are rounded up. -/
theorem masses_spec (le : a + n ≤ C.bands k) :
    rss (places a (a + n)) (C.plain k) ^ 2 = C.masses 0 (C.start k + a) n / 2 ^ 58 ∧
    rss (places a (a + n)) (C.damped k) ^ 2 ≤ C.masses 1 (C.start k + a) n / 2 ^ 58 := by
  have mass (w b) (hw : w < 2) (hb : b ∈ range n) : C.mass (2 * (C.start k + a) + w + 2 * b) =
      ∑ i ∈ range (node_width (a + b)),
        letI j := mode_cut (a + b) + i
        if w = 0 then C.square (C.place k + j)
        else node_shrink (node_strength (C.family k) j) (C.square (C.place k + j)) := by
    have lt : a + b + 1 ≤ C.bands k := by clear * - le hb; grind
    have cut := h.cuts.mono h.row.bands_le lt
    --> cut : mode_cut (a + b + 1) ≤ mode_cut (node_bands C.recipe k)
    generalize e : 2 * (C.start k + a) + w + 2 * b = x
    --> x : ℕ;  e : 2 * (C.start k + a) + w + 2 * b = x  ⊢ C.mass x = …
    rw [mass, show x / 2 = C.start k + (a + b) by omega, show x % 2 = w by omega, add_assoc,
      h.offset_eq lt, h.offset_eq (Nat.le_of_lt lt), Nat.add_sub_add_left]
    --> ⊢ (∑ i ∈ range (mode_cut (a + b + 1) - mode_cut (a + b)), if w = 0 then C.square (C.place k + mode_cut (a + b) + i) else node_shrink (C.strength (C.place k + mode_cut (a + b)) i) (C.square (C.place k + mode_cut (a + b) + i))) = …
    refine sum_congr rfl fun i hi => ?_
    --> i : ℕ;  hi : i ∈ range (node_width (a + b))  ⊢ (if w = 0 then … else …) = …
    rw [← h.strength_eq (by clear * - hi cut; /-> ⊢ mode_cut (a + b) + i < mode_cut (C.bands k) -/ grind [node_width])]
    --> ⊢ … = if w = 0 then … else node_shrink (C.strength (C.place k) (mode_cut (a + b) + i)) …
    simp only [strength, add_assoc]
  simp +contextual only [masses, mass, Nat.reduceLT, one_ne_zero, ↓reduceIte]
  --> ⊢ … = ↑(∑ x ∈ range n, ∑ x_1 ∈ range (node_width (a + x)), C.square (C.place k + (mode_cut (a + x) + x_1))) / 2 ^ 58 ∧ … ≤ ↑(∑ x ∈ range n, ∑ x_1 ∈ range (node_width (a + x)), node_shrink (node_strength (C.family k) (mode_cut (a + x) + x_1)) (C.square (C.place k + (mode_cut (a + x) + x_1)))) / 2 ^ 58
  simp +contextual only [rss_sq, h.cuts.sum_places (le.trans h.row.bands_le) le_self_add,
    sum_Ico_eq_sum_range, Nat.add_sub_cancel_left, sum_band, sum_twins, ← add_assoc (2 * _),
    ← mul_add, damped, placeStrength, twin_eq, norm_mul, mul_pow, ← mul_sum, square_eq,
    Nat.cast_sum, sum_div, true_and]
  --> ⊢ ∑ x ∈ range n, ∑ x_1 ∈ range (node_width (a + x)), ‖↑(↑… / 2 ^ 20)‖ ^ 2 * (↑… / 2 ^ 58) ≤ ∑ x ∈ range n, ∑ i ∈ range (node_width (a + x)), ↑(node_shrink (node_strength (C.family k) (mode_cut (a + x) + i)) (C.square (C.place k + (mode_cut (a + x) + i)))) / 2 ^ 58
  gcongr with b _ i
  --> b : ℕ;  a✝¹ : b ∈ range n;  i : ℕ;  a✝ : i ∈ range (node_width (a + b))
  --> ⊢ ‖↑(↑(node_strength (C.family k) (mode_cut (a + b) + i)) / 2 ^ 20)‖ ^ 2 * (↑(C.square (C.place k + (mode_cut (a + b) + i))) / 2 ^ 58) ≤ ↑(node_shrink (node_strength (C.family k) (mode_cut (a + b) + i)) (C.square (C.place k + (mode_cut (a + b) + i)))) / 2 ^ 58
  grw [← le_shrink, Complex.norm_of_nonneg (by positivity), mul_div_assoc]

/-- The checker's norms of a span, which also serve if we cut the row after `n` bands. -/
theorem le_root (hn : n ≤ C.bands k) (hx : x < 2 * n) :
    rss (span n x) (C.plain k) ≤ C.root 0 (2 * C.start k + x) / 2 ^ 29 ∧
    rss (span n x) (C.damped k) ≤ C.root 1 (2 * C.start k + x) / 2 ^ 29 := by
  simp only [root, h.span_eq (x := x) (by omega), h.start_succ, Nat.add_sub_add_left]
  --> ⊢ rss (span n x) (C.plain k) ≤ ↑(node_root (C.masses 0 (C.start k + x / 2) (if x % 2 = 0 then 1 else C.bands k - x / 2))) / 2 ^ 29 ∧ rss (span n x) (C.damped k) ≤ ↑(node_root (C.masses 1 (C.start k + x / 2) (if x % 2 = 0 then 1 else C.bands k - x / 2))) / 2 ^ 29
  generalize e : ite (x % 2 = 0) 1 _ = m
  --> m : ℕ;  e : (if x % 2 = 0 then 1 else C.bands k - x / 2) = m
  --> ⊢ rss (span n x) (C.plain k) ≤ ↑(node_root (C.masses 0 (C.start k + x / 2) m)) / 2 ^ 29 ∧ rss (span n x) (C.damped k) ≤ ↑(node_root (C.masses 1 (C.start k + x / 2) m)) / 2 ^ 29
  have le : x / 2 + m ≤ C.bands k := by clear * - e hn hx; grind
  have inside : span n x ⊆ places (x / 2) (x / 2 + m) := by
    refine h.cuts.places_subset (le.trans h.row.bands_le) le_rfl ?_ ?_ <;>
      clear * - e hn hx <;> grind
  exact ⟨(rss_subset inside).trans (le_node_root (h.masses_spec le).1.le),
    (rss_subset inside).trans (le_node_root (h.masses_spec le).2)⟩

theorem masses_zero (le : n ≤ C.bands k) :
    rss (range (2 * mode_cut n)) (C.plain k) ^ 2 = C.masses 0 (C.start k) n / 2 ^ 58 ∧
    rss (range (2 * mode_cut n)) (C.damped k) ^ 2 ≤ C.masses 1 (C.start k) n / 2 ^ 58 := by
  simpa only [zero_add, add_zero, h.cuts.places_zero] using
    h.masses_spec (a := 0) (n := n) (by simpa)

end Has

/-! ### The rows that come from beams -/

namespace Gathers

variable (h : C.Gathers k F v)
include h

/-- A row holds any vector for which the mixing adds only the errors `ε`. -/
theorem holds_of {ε : ℕ → ℂ}
    (extra : HasSpanErrors (C.bands k) (if C.IsMixed k then C.mixedError (k / 2) · else 0) ε)
    (each : ∀ i < 2 * mode_cut (C.bands k),
      ‖⟪F.mode i, u⟫ - C.plain k i‖ ≤ ‖⟪F.mode i, v⟫ - centre (C.gathered k i)‖ + ‖ε i‖) :
    C.Holds k F u := by
  refine ⟨h.1,
    (h.hasSpanErrors.add extra each).congr fun x hx => (h.error_eq hx).trans (ite_eq_left h.plain),
    fun _ z => ?_⟩
  --> x✝ : k = 2;  z : ℕ → ℂ
  --> ⊢ C.harm k F u (C.bands k) z ≤ ∑ x ∈ range (2 * C.bands k), (↑(C.tileError k x) / 2 ^ 29 * C.exposed k x z + (↑(C.rowError k x) - ↑(C.tileError k x)) / 2 ^ 29 * rss (span (C.bands k) x) z)
  simp only [rowError, ite_eq_left h.plain, Nat.cast_add, add_sub_cancel_left, sum_add_distrib]
  --> ⊢ C.harm k F u (C.bands k) z ≤ ∑ x ∈ range (2 * C.bands k), … + ∑ x ∈ range (2 * C.bands k), ↑(if C.IsMixed k then C.mixedError (k / 2) x else 0) / 2 ^ 29 * rss (span (C.bands k) x) z
  grw [← h.meets, ← extra z, ← sum_add_distrib]
  --> ⊢ C.harm k F u (C.bands k) z ≤ ∑ x ∈ range (2 * mode_cut (C.bands k)), (‖⟪F.mode x, v⟫ - centre (C.gathered k x)‖ * ‖z x‖ + ‖ε x‖ * ‖z x‖)
  exact sum_le_sum fun i hi => by grw [each i (mem_range.1 hi), add_mul]

/-- **A row with one sender.** -/
theorem holds (hk : ¬C.IsMixed k := by omega) : C.Holds k F v :=
  h.holds_of (HasSpanErrors.zero.congr fun _ _ => ite_eq_right hk) fun i hi => by
    --> ⊢ ‖⟪F.mode i, v⟫ - C.plain k i‖ ≤ ‖⟪F.mode i, v⟫ - centre (C.gathered k i)‖ + ‖0‖
    rw [h.plain_gathered hi h.plain, ite_eq_right hk, norm_zero, add_zero]

/-- **A mixed row.** Its errors are those of the two sums, of the factor `β`, and of one rounding.
-/
theorem mixes {L : Orbital} {β : ℂ} (h' : C.Gathers (8 + j) F u) (hk : C.IsMixed k ∧ k / 2 = j)
    (disc : Disc (C.lag j light_zero) (C.lagSlip j light_zero) β) (small : ‖u‖ ≤ 1.9 ∧ ‖L‖ ≤ 1.9)
    (eq : ∀ i, ⟪F.mode i, L⟫ = β * ⟪F.mode i, u⟫ + ⟪F.mode i, v⟫) : C.Holds k F L := by
  have le : C.bands k ≤ C.bands (8 + j) := by
    obtain ⟨near, -, -, far⟩ := h.runs.longer
    --> near : node_bands C.recipe 0 ≤ node_bands C.recipe 8
    --> far : node_bands C.recipe (2 + node_kind (node_menu C.recipe)) ≤ node_bands C.recipe 9
    obtain ⟨_, _⟩ : ¬IsRelay k ∧ C.kind ≤ 2 := ⟨h.plain, min_le_right ..⟩
    obtain ⟨rfl, rfl⟩ | ⟨rfl, rfl⟩ : k = 0 ∧ j = 0 ∨ k = 2 + C.kind ∧ j = 1 := by omega
    --> ⊢ C.bands 0 ≤ C.bands (8 + 0)
    exacts [near, far]
  have first := (h'.hasSpanErrors.take h.cuts h'.row.bands_le le).mul
    (norm_centre_le_size (C.lag j light_zero))
  --> first : HasSpanErrors (C.bands k) (fun x => node_scale (light_size (C.lag j light_zero)) (C.tileError (8 + j) x)) fun x => centre (C.lag j light_zero) * (⟪F.mode x, u⟫ - centre (C.gathered (8 + j) x))
  have second := HasSpanErrors.of_joint (k := C.lagSlip j light_zero / 4 + 33)
    (t := 0.73 / 2 ^ 29) h.cuts h.row.bands_le
    (rss_le_mul (by positivity) fun i _ => norm_mul_le_of_le disc.le (le_refl ‖⟪F.mode i, u⟫‖))
    (by norm_num) (by
      --> ⊢ (↑(C.lagSlip j light_zero) / 2 ^ 32 * rss (range (2 * mode_cut (node_bands C.recipe k))) fun i => ⟪F.mode i, u⟫) + 0.73 / 2 ^ 29 * 32 ≤ ↑(C.lagSlip j light_zero / 4 + 33) / 2 ^ 29
      grw [h.valid.isModes.rss_le, small.1, le_div_add_one (C.lagSlip ..) 4]
      --> ⊢ ↑4 * (↑(C.lagSlip j light_zero / 4) + 1) / 2 ^ 32 * 1.9 + 0.73 / 2 ^ 29 * 32 ≤ …
      push_cast
      --> ⊢ 4 * (↑(C.lagSlip j light_zero / 4) + 1) / 2 ^ 32 * 1.9 + 0.73 / 2 ^ 29 * 32 ≤ (↑(C.lagSlip j light_zero / 4) + 33) / 2 ^ 29
      linarith [(C.lagSlip j light_zero / 4).cast_nonneg (α := ℝ)])
  --> second : HasSpanErrors (node_bands C.recipe k) (fun x => if x = 1 then C.lagSlip j light_zero / 4 + 33 else 0) fun i => ↑(‖(β - centre (C.lag j light_zero)) * ⟪F.mode i, u⟫‖ + 0.73 / 2 ^ 29)
  refine h.holds_of ((first.add second fun _ _ => (Complex.norm_of_nonneg (by positivity)).le).congr
    fun _ _ => hk.2 ▸ ite_eq_left hk.1) fun i hi => ?_
  --> i : ℕ;  hi : i < 2 * mode_cut (C.bands k)
  --> ⊢ ‖⟪F.mode i, L⟫ - C.plain k i‖ ≤ ‖⟪F.mode i, v⟫ - centre (C.gathered k i)‖ + ‖↑(‖centre (C.lag j light_zero) * (⟪F.mode i, u⟫ - centre (C.gathered (8 + j) i))‖ + ‖↑(‖(β - centre (C.lag j light_zero)) * ⟪F.mode i, u⟫‖ + 0.73 / 2 ^ 29)‖)‖
  simp only [Complex.norm_real]
  --> ⊢ ‖⟪F.mode i, L⟫ - C.plain k i‖ ≤ … + ‖… + ‖… + 0.73 / 2 ^ 29‖‖
  grw [h.plain_gathered hi h.plain, ite_eq_left hk.1, hk.2, ← Real.le_norm_self,
    ← Real.le_norm_self, rounds_mix _ _ _ (.inr (by linarith [h.norm_inner_le i L])), ← add_assoc,
    ← add_assoc, ← norm_add₃_le, eq]
  --> ⊢ ‖β * ⟪F.mode i, u⟫ + ⟪F.mode i, v⟫ - (centre (C.lag j light_zero) * centre (C.gathered (8 + j) i) + centre (C.gathered k i))‖ + 0.73 / 2 ^ 29 ≤ ‖… + … + …‖ + 0.73 / 2 ^ 29
  exact le_of_eq (by congr 2; /-> ⊢ β * ⟪F.mode i, u⟫ + ⟪F.mode i, v⟫ - (centre (C.lag j light_zero) * centre (C.gathered (8 + j) i) + centre (C.gathered k i)) = ⟪F.mode i, v⟫ - centre (C.gathered k i) + centre (C.lag j light_zero) * (⟪F.mode i, u⟫ - centre (C.gathered (8 + j) i)) + (β - centre (C.lag j light_zero)) * ⟪F.mode i, u⟫ -/ ring)

end Gathers

end Jellium.Sharp.HigherOrder.Call

end

end Jellium.Upper.Sharp.HigherOrder.Coordinate

section Jellium.Upper.Sharp.HigherOrder.Radius

/-!
# What the rows miss

We know a bound on the whole mass of each vector, and subtract what we have seen. The strengths then
damp the difference.

A *mass* is a squared norm, so this is Bessel's inequality. The definitions repeat those of
`node_call` in `Jobs.py`. Row 2 is a
factor of the largest product, so `keen` bounds its errors more carefully. The main statements are
`Holds.le_unseen` and `Knows.le_fault`.
-/

open Finset Numerics Jellium.Math Jellium.Kick Jellium.Dipoles Jellium.Sharp.LeadingOrder
open scoped ComplexConjugate ComplexInnerProductSpace

noncomputable section

namespace Jellium.Sharp.HigherOrder.Call

variable (C : Call)

/-- The damped error of row `k`. -/
def blur (k : ℕ) : ℕ :=
  let part b e := node_damp (node_ceiling (C.family k) b) (C.error (2 * (C.start k + b) + e))
  node_root (∑ b ∈ range (C.bands k), node_sq (part b 0)) + ∑ b ∈ range (C.bands k), part b 1

/-- The mass of the damped row from band `b` on, with what is linear in its errors. -/
def inside (k b : ℕ) : ℕ :=
  C.masses 1 (C.start k + b) (C.bands k - b) +
    2 * ∑ x ∈ range (2 * C.bands k),
      letI y := max x (2 * b + x % 2)
      if x < y ∧ x % 2 = 0 then 0 else C.error (2 * C.start k + x) *
        node_damp (node_ceiling (C.family k) (y / 2)) (C.root 1 (2 * C.start k + y))

/-- What the first `b` bands of row `k` miss of the damped vector, if `last` bounds what lies beyond
all its bands. -/
def cutOff (k b last : ℕ) : ℕ :=
  node_root ((if b < C.bands k then C.inside k b else 0) + node_sq (C.blur k) + node_sq last)

/-- The norm of the part of row `l` that a misfit in band `b` of row 2 meets. -/
def present (weighted l b : ℕ) : ℕ :=
  node_root <|
    ∑ i ∈ range (mode_cut (min (node_until (C.list 2) b) (C.bands rowFarHost)) - mode_cut b),
      letI j := mode_cut b + i; letI weight := node_presence (C.list 2) j
      node_shrink (if weighted = 0 then weight else node_damp weight (C.strength (C.place l) j))
        (C.square (C.place l + j))

/-- What all errors of row 2 do to a product with row `l`, which is plain (0) or damped (1). -/
def keen (weighted l : ℕ) : ℕ :=
  ∑ x ∈ range (2 * C.bands rowFarHost),
    letI misfit := x % 2 * C.tileError rowFarHost x
    letI other := C.error (2 * C.start 2 + x) - misfit
    (if other = 0 then 0 else other * C.root weighted (2 * C.start l + x)) +
      if misfit = 0 then 0 else misfit * C.present weighted l (x / 2)

/-- What the errors of a row do to the product with itself. -/
def lost (k : ℕ) : ℕ :=
  if k = 2 then C.keen 0 rowFarHost else
    ∑ x ∈ range (2 * C.bands k),
      letI p := 2 * C.start k + x; if C.error p = 0 then 0 else C.error p * C.root 0 p

/-- What the row leaves of a mass. -/
def unseen (k total : ℕ) : ℕ := total + 2 * C.lost k - C.masses 0 (C.start k) (C.bands k)

/-- The mass of the wave that is scattered from hole `i`. -/
def felt (i : ℕ) : ℕ := 0x4000000 * light_loss (light_share (C.shell i)) (C.echo i) (C.slip + 8)

/-- One row has the particle in that wave, and another the hole. So they share its mass. -/
def shared (i : ℕ) : ℕ := node_root (C.unseen (2 * i) (C.unseen (2 * i + 1) (C.felt i)))

/-- The mass of the vector of a relay or a line. -/
def whole (k : ℕ) : ℕ :=
  if k < 8 then C.masses 1 (C.start (node_origin k)) (C.carried k) else 0x400000000000000

/-- A bound on the distance between row `k` and its vector. Row 8 has a tabulated tail instead. -/
def spare (k : ℕ) : ℕ :=
  if k < 4 then C.shared (k / 2) else if k = 8 then 0 else node_root (C.unseen k (C.whole k))

/-- What the first `b` bands of row `k` miss of the damped vector. -/
def rest (k b : ℕ) : ℕ :=
  C.cutOff k b (node_damp (node_ceiling (C.family k) (C.bands k)) (C.spare k))

/-- What the errors of row `k` do to its product with row `l`. -/
def against (k l : ℕ) : ℕ :=
  ∑ x ∈ range (2 * C.common k l), C.error (2 * C.start k + x) * C.root 1 (2 * C.start l + x)

/-- The part of a product's error that is linear in the errors of its two rows. -/
def slack (k l : ℕ) : ℕ := C.against k l + C.against l k

/-- The whole error of the product of the rows `k` and `l`. -/
def fault (k l : ℕ) : ℕ :=
  C.slack k l +
    if C.bands k ≤ C.bands l then C.spare k * C.rest l (C.bands k)
    else C.spare l * C.rest k (C.bands l)

/-- The exact distance between row `k` and the vector `v`. -/
abbrev gap (k : ℕ) (F : Family) (v : Orbital) : ℝ :=
  rowDist F.mode (2 * mode_cut (C.bands k)) (C.plain k) v

/-- The row holds the coordinates of `v`, and we know how much it misses. -/
structure Knows (k : ℕ) (F : Family) (v : Orbital) : Prop extends C.Holds k F v where
  le_spare : C.gap k F v ≤ C.spare k / 2 ^ 29

variable {C} {a b i k l n last mass : ℕ} {F G : Family} {v w : Orbital} {t : ℝ} {z : ℕ → ℂ}

theorem skip_zero (a b : ℕ) : (if a = 0 then 0 else a * b) = a * b := by grind

theorem Has.conj_product (h : C.Has k F) (h' : C.Has l F) :
    conj (C.product l k) = C.product k l := by
  rw [product, common, min_comm, map_sum]
  --> ⊢ ∑ x ∈ range (2 * mode_cut (min (C.bands k) (C.bands l))), (starRingEnd ℂ) ((starRingEnd ℂ) (C.plain l x) * C.damped k x) = C.product k l
  exact sum_congr rfl fun i _ => by simp [damped, h.number, h'.number]; /-> i : ℕ;  x✝ : i ∈ range (2 * mode_cut (C.common k l))  ⊢ C.plain l i * (↑(placeStrength F.number i) * (starRingEnd ℂ) (C.plain k i)) = (starRingEnd ℂ) (C.plain k i) * (↑(placeStrength F.number i) * C.plain l i) -/ ring

/-- The strengths are real, so the two rows of a product may change places. -/
theorem Has.norm_swap (h : C.Has k F) (h' : C.Has l F) :
    ‖⟪v, F.damp w⟫ - C.product k l‖ = ‖⟪w, F.damp v⟫ - C.product l k‖ := by
  rw [← Complex.norm_conj, map_sub, inner_conj_symm, F.inner_damp, h'.conj_product h]

theorem Has.damped_error (h : C.Has k F) (hi : i < 2 * mode_cut (C.bands k)) :
    ⟪F.mode i, F.damp v⟫ - C.damped k i =
      placeStrength F.number i * (⟪F.mode i, v⟫ - C.plain k i) := by
  rw [Family.damp, h.valid.isModes.inner_modeDiagonal (h.lt_count hi), damped, h.number, mul_sub]

/-- The strengths may go with the errors or with the other factor. -/
theorem Has.sum_damped_error (h : C.Has k F) {s : Finset ℕ}
    (hs : s ⊆ range (2 * mode_cut (C.bands k))) :
    ∑ i ∈ s, ‖⟪F.mode i, F.damp v⟫ - C.damped k i‖ * ‖z i‖ =
      ∑ i ∈ s, ‖⟪F.mode i, v⟫ - C.plain k i‖ * ‖placeStrength F.number i * z i‖ :=
  sum_congr rfl fun i hi => by rw [h.damped_error (mem_range.1 (hs hi)), norm_mul, norm_mul]; /-> ⊢ ‖↑(placeStrength F.number i)‖ * ‖⟪F.mode i, v⟫ - C.plain k i‖ * ‖z i‖ = ‖⟪F.mode i, v⟫ - C.plain k i‖ * (‖↑(placeStrength F.number i)‖ * ‖z i‖) -/ ring

theorem Has.strength_le (h : C.Has k F) (b)
    (hb : b < C.bands k) (i) (hi : i ∈ places b (C.bands k)) :
    |placeStrength F.number i| ≤ node_ceiling F.number b / 2 ^ 20 :=
  h.valid.strength_le (hb.le.trans h.bands_le)
    (mem_Icc.2 ((mem_Ico.1 hi).imp_right (h.lt_count · |>.le)))

/-- The norm of a row in one group, with the weights by which row 2 feels its misfit. -/
theorem Has.le_present (h : C.Has l F) (le : C.bands rowFarHost ≤ C.bands l)
    (hz : a = 0 ∧ z = C.plain l ∨ a = 1 ∧ z = C.damped l) :
    rss (group (C.list 2) (C.bands rowFarHost) b) (fun i => presence (C.list 2) i * z i) ≤
      C.present a l b / 2 ^ 29 := by
  have top := h.cut_le ((min_le_right (node_until (C.list 2) b) _).trans le)
  --> top : 2 * mode_cut (min (node_until (C.list 2) b) (C.bands 2)) ≤ 2 * mode_cut (C.bands l)
  rw [rss, group, places, sum_Ico_eq_sum_range, ← Nat.mul_sub, sum_twins]
  --> ⊢ √(∑ j ∈ range (mode_cut (min (node_until (C.list 2) b) (C.bands 2)) - mode_cut b), ∑ e ∈ range 2, ‖↑(presence (C.list 2) (2 * mode_cut b + (2 * j + e))) * z (2 * mode_cut b + (2 * j + e))‖ ^ 2) ≤ ↑(C.present a l b) / 2 ^ 29
  refine sqrt_le_node_root (sum_le_units fun j hj => ?_)
  --> j : ℕ;  hj : j < mode_cut (min (node_until (C.list 2) b) (C.bands 2)) - mode_cut b
  --> ⊢ … ≤ ↑(node_shrink (if a = 0 then node_presence (C.list 2) (mode_cut b + j) else node_damp (node_presence (C.list 2) (mode_cut b + j)) (C.strength (C.place l) (mode_cut b + j))) (C.square (C.place l + (mode_cut b + j)))) / 2 ^ 58
  grw [← le_shrink, mul_div_assoc, ← square_eq, mul_sum, h.strength_eq (by omega)]
  --> ⊢ … ≤ ∑ i ∈ range 2, (↑(if a = 0 then … else node_damp … (node_strength (C.family l) (mode_cut b + j))) / 2 ^ 20) ^ 2 * ‖C.plain l (2 * (mode_cut b + j) + i)‖ ^ 2
  refine sum_le_sum fun e he => ?_
  --> e : ℕ;  he : e ∈ range 2  ⊢ … ≤ … * ‖C.plain l (2 * (mode_cut b + j) + e)‖ ^ 2
  rw [← mul_pow, ← add_assoc, ← mul_add]
  --> ⊢ ‖↑(presence (C.list 2) (2 * (mode_cut b + j) + e)) * z (2 * (mode_cut b + j) + e)‖ ^ 2 ≤ (… / 2 ^ 20 * …) ^ 2
  obtain ⟨rfl, rfl⟩ | ⟨rfl, rfl⟩ := hz
  --> ⊢ ‖… * …‖ ^ 2 ≤ (↑(if 0 = 0 then node_presence (C.list 2) (mode_cut b + j) else node_damp (node_presence (C.list 2) (mode_cut b + j)) (node_strength (C.family l) (mode_cut b + j))) / 2 ^ 20 * ‖C.plain l (2 * (mode_cut b + j) + e)‖) ^ 2
  · simp [presence, twin_eq he]
  --> ⊢ ‖… * C.damped l (2 * (mode_cut b + j) + e)‖ ^ 2 ≤ (↑(if 1 = 0 then … else …) / 2 ^ 20 * …) ^ 2
  · grw [ite_eq_right one_ne_zero, ← le_damp _ le_rfl]
    --> ⊢ … ≤ (↑… / 2 ^ 20 * (↑… / 2 ^ 20) * …) ^ 2
    simp [presence, damped, placeStrength, twin_eq he, mul_assoc]

namespace Holds

variable (h : C.Holds k F v)
include h

theorem le_blur :
    rss (range (2 * mode_cut (C.bands k))) (fun i => ⟪F.mode i, F.damp v⟫ - C.damped k i) ≤
      C.blur k / 2 ^ 29 := by
  have errs := h.errs.damp h.cuts h.row.bands_le h.strength_le
  --> errs : HasSpanErrors (C.bands k) (fun x => node_damp (node_ceiling F.number (x / 2)) (C.error (2 * C.start k + x))) fun i => ↑(placeStrength F.number i) * (⟪F.mode i, v⟫ - C.plain k i)
  refine (rss_congr fun i hi => congrArg norm (h.damped_error (mem_range.1 hi))).trans_le
    ((errs.rss_le h.cuts h.row.bands_le).trans_eq ?_)
  --> ⊢ ↑(node_root (∑ b ∈ range (C.bands k), node_sq (node_damp (node_ceiling F.number (2 * b / 2)) (C.error (2 * C.start k + 2 * b)))) + ∑ b ∈ range (C.bands k), node_damp (node_ceiling F.number ((2 * b + 1) / 2)) (C.error (2 * C.start k + (2 * b + 1)))) / 2 ^ 29 = ↑(C.blur k) / 2 ^ 29
  simp [blur, h.number, Nat.mul_add_div, mul_add, add_assoc]

/-- Each error meets only that part of its span which lies beyond the cut. -/
theorem le_inside (hb : b < C.bands k) :
    letI s := places b (C.bands k)
    rss s (C.damped k) ^ 2 + 2 * ∑ i ∈ s, ‖⟪F.mode i, F.damp v⟫ - C.damped k i‖ * ‖C.damped k i‖ ≤
      C.inside k b / 2 ^ 58 := by
  have mass := (h.masses_spec (Nat.add_sub_cancel' hb.le).le).2
  --> mass : rss (places b (b + (C.bands k - b))) (C.damped k) ^ 2 ≤ ↑(C.masses 1 (C.start k + b) (C.bands k - b)) / 2 ^ 58
  have part : places b (C.bands k) ⊆ range (2 * mode_cut (C.bands k)) := by grind [places]
  rw [Nat.add_sub_cancel' hb.le] at mass
  --> mass : rss (places b (C.bands k)) (C.damped k) ^ 2 ≤ ↑(C.masses 1 (C.start k + b) (C.bands k - b)) / 2 ^ 58
  refine add_le_units mass ?_
  --> ⊢ … ≤ ↑(2 * ∑ x ∈ range (2 * C.bands k), if x < max x (2 * b + x % 2) ∧ x % 2 = 0 then 0 else C.error (2 * C.start k + x) * node_damp (node_ceiling (C.family k) (max x (2 * b + x % 2) / 2)) (C.root 1 (2 * C.start k + max x (2 * b + x % 2)))) / 2 ^ 58
  grw [h.sum_damped_error part, h.errs.restrict h.cuts h.row.bands_le le_rfl part, Nat.cast_mul,
    mul_div_assoc]
  --> ⊢ (2 * ∑ x ∈ range (2 * C.bands k), ↑(C.error (2 * C.start k + x)) / 2 ^ 29 * rss (span (C.bands k) x ∩ places b (C.bands k)) fun i => ↑(placeStrength F.number i) * C.damped k i) ≤ ↑2 * (↑(∑ x ∈ range (2 * C.bands k), …) / 2 ^ 58)
  refine mul_le_mul_of_nonneg_left (sum_le_units fun x hx => ?_) zero_le_two
  --> x : ℕ;  hx : x < 2 * C.bands k  ⊢ (… * …) ≤ ↑(if … then 0 else …) / 2 ^ 58
  generalize e : max x (2 * b + x % 2) = y
  --> y : ℕ;  e : max x (2 * b + x % 2) = y
  --> ⊢ … ≤ ↑(if x < y ∧ x % 2 = 0 then 0 else C.error (2 * C.start k + x) * node_damp (node_ceiling (C.family k) (y / 2)) (C.root 1 (2 * C.start k + y))) / 2 ^ 58
  split_ifs with early
  --> early : x < y ∧ x % 2 = 0  ⊢ … ≤ ↑0 / 2 ^ 58
  · have := h.cuts.mono (b := x / 2 + 1) (hb.le.trans h.row.bands_le) (by omega)
    --> this : mode_cut (x / 2 + 1) ≤ mode_cut b
    simp [rss, show span (C.bands k) x ∩ places b (C.bands k) = ∅ by
      clear * - this early; grind [span, places]]
  --> early : ¬(x < y ∧ x % 2 = 0)  ⊢ … ≤ ↑(C.error (2 * C.start k + x) * …) / 2 ^ 58
  have inside : span (C.bands k) x ∩ places b (C.bands k) ⊆
      span (C.bands k) y ∩ places (y / 2) (C.bands k) := by
    have : y % 2 = x % 2 ∧ (y = x ∨ y / 2 = b ∧ x % 2 = 1) := by omega
    clear * - this
    grind [span, places]
  refine mul_le_units le_rfl ?_ rss_nonneg
  --> ⊢ (rss … …) ≤ ↑(node_damp (node_ceiling (C.family k) (y / 2)) (C.root 1 (2 * C.start k + y))) / 2 ^ 29
  grw [rss_subset inside, rss_le_mul (y := C.damped k) (by positivity) fun i hi => norm_mul_le_of_le
    ((Complex.norm_real _).trans_le (h.strength_le (y / 2) (by omega) i (mem_inter.1 hi).2)) le_rfl,
    rss_subset inter_subset_left, h.number]
  --> ⊢ ↑(node_ceiling F.number (y / 2)) / 2 ^ 20 * rss (span (C.bands k) y) (C.damped k) ≤ ↑(node_damp (node_ceiling F.number (y / 2)) (C.root 1 (2 * C.start k + y))) / 2 ^ 29
  exact le_damp _ (h.le_root le_rfl (by omega)).2

theorem le_cutOff (hb : b ≤ C.bands k) (le : ‖F.past (C.bands k) (F.damp v)‖ ≤ last / 2 ^ 29) :
    rowDist F.mode (2 * mode_cut b) (C.damped k) (F.damp v) ≤ C.cutOff k b last / 2 ^ 29 := by
  refine (h.valid.isModes.rowDist_le (h.cut_le hb)).trans <| sqrt_le_node_root <|
    add_le_units (add_le_units ?_ (sq_le_node_sq h.le_blur rss_nonneg)) (sq_le_node_sq le)
  --> ⊢ rss (Ico (2 * mode_cut b) (2 * mode_cut (C.bands k))) (C.damped k) ^ 2 + 2 * ∑ i ∈ Ico (2 * mode_cut b) (2 * mode_cut (C.bands k)), ‖⟪F.mode i, F.damp v⟫ - C.damped k i‖ * ‖C.damped k i‖ ≤ ↑(if b < C.bands k then C.inside k b else 0) / 2 ^ 58
  split
  --> h✝ : b < C.bands k  ⊢ … ≤ ↑(C.inside k b) / 2 ^ 58
  exacts [h.le_inside ‹_›, by simp [rss, show b = C.bands k by omega]]

theorem le_against (h' : C.Has l F) (e : C.common k l = n) :
    C.harm k F v n (C.damped l) ≤ C.against k l / 2 ^ 58 :=
  e ▸ h.errs.sum_le h.cuts h.row.bands_le (min_le_left ..) fun _ hx =>
    (h'.le_root (min_le_right ..) hx).2

theorem damped_against (h' : C.Has l F) (le : C.bands l ≤ C.bands k) :
    ∑ i ∈ range (2 * mode_cut (C.bands l)), ‖⟪F.mode i, F.damp v⟫ - C.damped k i‖ * ‖C.plain l i‖ ≤
      C.against k l / 2 ^ 58 := by
  rw [h.sum_damped_error (range_mono (h.cut_le le)), ← h'.number]
  --> ⊢ ∑ i ∈ range (2 * mode_cut (C.bands l)), ‖⟪F.mode i, v⟫ - C.plain k i‖ * ‖↑(placeStrength (C.family l) i) * C.plain l i‖ ≤ ↑(C.against k l) / 2 ^ 58
  exact h.le_against h' (min_eq_right le)

omit h in
/-- What the errors of row 2 do to its product with another row, if we use the presences of its
receivers. -/
theorem le_keen (h : C.Holds rowFarHost F v) (h' : C.Has l F) (le : C.bands rowFarHost ≤ C.bands l)
    (hz : a = 0 ∧ z = C.plain l ∨ a = 1 ∧ z = C.damped l) :
    C.harm 2 F v (C.bands rowFarHost) z ≤ C.keen a l / 2 ^ 58 := by
  refine (h.keen rfl z).trans (sum_le_units fun x hx => ?_)
  --> x : ℕ;  hx : x < 2 * C.bands 2
  --> ⊢ ↑(C.tileError 2 x) / 2 ^ 29 * C.exposed 2 x z + (↑(C.rowError 2 x) - ↑(C.tileError 2 x)) / 2 ^ 29 * rss (span (C.bands 2) x) z ≤ ↑((if C.error (2 * C.start 2 + x) - x % 2 * C.tileError 2 x = 0 then 0 else (C.error (2 * C.start 2 + x) - x % 2 * C.tileError 2 x) * C.root a (2 * C.start l + x)) + if x % 2 * C.tileError 2 x = 0 then 0 else x % 2 * C.tileError 2 x * C.present a l (x / 2)) / 2 ^ 58
  have root : rss (span (C.bands rowFarHost) x) z ≤ C.root a (2 * C.start l + x) / 2 ^ 29 := by
    rcases hz with e | e <;> simp only [e, h'.le_root le hx]
  rw [skip_zero, skip_zero, h.error_eq hx, exposed]
  --> ⊢ (↑(C.tileError 2 x) / 2 ^ 29 * if x % 2 = 0 then rss (span (C.bands 2) x) z else rss (group (C.list 2) (C.bands 2) (x / 2)) fun i => ↑(presence (C.list 2) i) * z i) + … ≤ ↑((C.rowError 2 x - x % 2 * C.tileError 2 x) * C.root a (2 * C.start l + x) + …) / 2 ^ 58
  obtain e | e := x.mod_two_eq_zero_or_one
  --> e : x % 2 = 0
  · simpa [e, ← add_mul, ← add_div] using
      mul_le_units (a := C.rowError rowFarHost x) le_rfl root rss_nonneg
  --> e : x % 2 = 1
  rw [e, one_mul, ← Nat.cast_sub (by simp [rowError]), add_comm]
  --> ⊢ (↑(C.rowError 2 x - C.tileError 2 x) / 2 ^ 29 * rss (span (C.bands 2) x) z + ↑(C.tileError 2 x) / 2 ^ 29 * if 1 = 0 then rss (span (C.bands 2) x) z else …) ≤ ↑((C.rowError 2 x - C.tileError 2 x) * C.root a (2 * C.start l + x) + C.tileError 2 x * C.present a l (x / 2)) / 2 ^ 58
  exact add_le_units (mul_le_units le_rfl root rss_nonneg)
    (mul_le_units le_rfl (h'.le_present le hz) rss_nonneg)

/-- In any bound on the mass of the vector, we may replace it by its distance from the row. -/
theorem le_unseen (le : t + ‖v‖ ^ 2 ≤ mass / 2 ^ 58) :
    C.gap k F v ^ 2 + t ≤ C.unseen k mass / 2 ^ 58 := by
  have lost : C.harm k F v (C.bands k) (C.plain k) ≤ C.lost k / 2 ^ 58 := by
    simp only [lost, skip_zero]
    --> ⊢ … ≤ ↑(if k = 2 then C.keen 0 2 else ∑ x ∈ range (2 * C.bands k), C.error (2 * C.start k + x) * C.root 0 (2 * C.start k + x)) / 2 ^ 58
    split_ifs with two
    --> two : k = 2  ⊢ C.harm k F v (C.bands k) (C.plain k) ≤ ↑(C.keen 0 2) / 2 ^ 58
    · subst two; /-> h : C.Holds 2 F v  ⊢ C.harm 2 F v (C.bands 2) (C.plain 2) ≤ ↑(C.keen 0 2) / 2 ^ 58 -/ exact h.le_keen h.1 le_rfl (.inl ⟨rfl, rfl⟩)
    --> two : ¬k = 2  ⊢ … ≤ ↑(∑ x ∈ range (2 * C.bands k), …) / 2 ^ 58
    · exact h.errs.sum_le h.cuts h.row.bands_le le_rfl fun x hx => (h.le_root le_rfl hx).1
  grw [h.valid.isModes.rowDist_sq_le, ← harm, lost, (h.masses_zero le_rfl).1, unseen, Sea.cast_tsub,
    ← le_max_left]
  --> ⊢ ‖v‖ ^ 2 + 2 * (↑(C.lost k) / 2 ^ 58) - ↑(C.masses 0 (C.start k) (C.bands k)) / 2 ^ 58 + t ≤ (↑(mass + 2 * C.lost k) - ↑(C.masses 0 (C.start k) (C.bands k))) / 2 ^ 58
  push_cast
  --> ⊢ … ≤ (↑mass + 2 * ↑(C.lost k) - …) / 2 ^ 58
  linarith

theorem knows (le : ‖v‖ ^ 2 ≤ C.whole k / 2 ^ 58) (hk : ¬k < 4 ∧ k ≠ 8 := by omega) :
    C.Knows k F v :=
  ⟨h, by
    --> ⊢ C.gap k F v ≤ ↑(C.spare k) / 2 ^ 29
    rw [spare, ite_eq_right hk.1, ite_eq_right hk.2]
    --> ⊢ C.gap k F v ≤ ↑(node_root (C.unseen k (C.whole k))) / 2 ^ 29
    exact le_node_root ((add_zero _).ge.trans (h.le_unseen ((zero_add _).trans_le le)))⟩

/-- The two rows of a scattered wave share its mass, so one bound covers both of their distances. -/
theorem shares (h' : C.Holds l G w) (le : ‖v‖ ^ 2 + ‖w‖ ^ 2 ≤ C.felt i / 2 ^ 58)
    (hk : k = 2 * i ∧ l = k + 1 ∧ i < 2 := by omega) :
    C.Knows k F v ∧ C.Knows l G w ∧ √(C.gap k F v ^ 2 + C.gap l G w ^ 2) ≤ C.shared i / 2 ^ 29 := by
  obtain ⟨rfl, rfl, lt⟩ := hk
  --> h : C.Holds (2 * i) F v;  lt : i < 2;  h' : C.Holds (2 * i + 1) G w
  --> ⊢ C.Knows (2 * i) F v ∧ C.Knows (2 * i + 1) G w ∧ √(C.gap (2 * i) F v ^ 2 + C.gap (2 * i + 1) G w ^ 2) ≤ ↑(C.shared i) / 2 ^ 29
  have both := sqrt_le_node_root (h.le_unseen (h'.le_unseen le))
  --> both : √(C.gap (2 * i) F v ^ 2 + C.gap (2 * i + 1) G w ^ 2) ≤ ↑(node_root (C.unseen (2 * i) (C.unseen (2 * i + 1) (C.felt i)))) / 2 ^ 29
  refine ⟨⟨h, ?_⟩, ⟨h', ?_⟩, both⟩ <;> rw [spare, ite_eq_left (by omega)] <;>
    exact (Real.le_sqrt_of_sq_le (by simp [sq_nonneg])).trans
      (both.trans (by simp [shared, Nat.mul_add_div]))

/-- The product of a row with a longer one. -/
theorem norm_sub_le (h' : C.Holds l F w) (le : C.bands k ≤ C.bands l)
    (harm : C.harm k F v (C.bands k) (C.damped l) ≤ a / 2 ^ 58)
    (cut : rowDist F.mode (2 * mode_cut (C.bands k)) (C.damped l) (F.damp w) ≤ t) :
    ‖⟪v, F.damp w⟫ - C.product k l‖ ≤ (a + C.against l k : ℕ) / 2 ^ 58 + C.gap k F v * t := by
  rw [product, common, min_eq_left le]
  --> ⊢ ‖⟪v, F.damp w⟫ - ∑ i ∈ range (2 * mode_cut (C.bands k)), (starRingEnd ℂ) (C.plain k i) * C.damped l i‖ ≤ …
  exact h.valid.isModes.norm_inner_sub_le.trans <| add_le_add
    (add_le_units harm (h'.damped_against h.1 le)) (mul_le_mul_of_nonneg_left cut rowDist_nonneg)

end Holds

namespace Knows

variable (h : C.Knows k F v)
include h

/-- `rest` bounds the distance of the damped vector from the first `b` bands of its row. -/
theorem le_rest (hb : b ≤ C.bands k) :
    rowDist F.mode (2 * mode_cut b) (C.damped k) (F.damp v) ≤ C.rest k b / 2 ^ 29 :=
  h.le_cutOff hb <| (h.valid.norm_past_damp_le v h.bands_le).trans
    (h.number ▸ le_damp _ (norm_projBeyond_le_rowDist.trans h.le_spare))

theorem norm_past_le (hb : b ≤ mode_most_bands) : ‖F.past b (F.damp v)‖ ≤ C.rest k b / 2 ^ 29 := by
  obtain le | le := le_total b (C.bands k)
  --> le : b ≤ C.bands k
  · exact norm_projBeyond_le_rowDist.trans (h.le_rest le)
  --> le : C.bands k ≤ b
  grw [h.valid.isModes.norm_projBeyond_anti (mul_le_mul_right (h.cuts.mono hb le) 2),
    norm_projBeyond_le_rowDist.trans (h.le_rest le_rfl)]
  --> ⊢ ↑(C.rest k (C.bands k)) / 2 ^ 29 ≤ ↑(C.rest k b) / 2 ^ 29
  simp [rest, cutOff, le.not_gt]

theorem norm_damp_le : ‖F.damp v‖ ≤ C.rest k 0 / 2 ^ 29 := by
  simpa only [h.valid.past_zero] using h.norm_past_le zero_le

/-- **The error of a product.** -/
theorem le_fault (h' : C.Knows l F w) : ‖⟪v, F.damp w⟫ - C.product k l‖ ≤ C.fault k l / 2 ^ 58 := by
  have shorter {k l v w} (h : C.Knows k F v) (h' : C.Knows l F w) (le : C.bands k ≤ C.bands l) :=
    (h.norm_sub_le h'.1 le (h.le_against h'.toHas (min_eq_left le)) (h'.le_rest le)).trans
      (add_le_units le_rfl (mul_le_units h.le_spare le_rfl))
  --> shorter : ∀ {k l : ℕ} {v w : Orbital}, C.Knows k F v → C.Knows l F w → C.bands k ≤ C.bands l → ‖⟪v, F.damp w⟫ - C.product k l‖ ≤ ↑(C.against k l + C.against l k + C.spare k * C.rest l (C.bands k)) / 2 ^ 58
  unfold fault
  --> ⊢ ‖⟪v, F.damp w⟫ - C.product k l‖ ≤ ↑(C.slack k l + if C.bands k ≤ C.bands l then C.spare k * C.rest l (C.bands k) else C.spare l * C.rest k (C.bands l)) / 2 ^ 58
  split_ifs with le
  --> le : C.bands k ≤ C.bands l
  --> ⊢ ‖⟪v, F.damp w⟫ - C.product k l‖ ≤ ↑(C.slack k l + C.spare k * C.rest l (C.bands k)) / 2 ^ 58
  · exact shorter h h' le
  --> le : ¬C.bands k ≤ C.bands l
  --> ⊢ ‖⟪v, F.damp w⟫ - C.product k l‖ ≤ ↑(C.slack k l + C.spare l * C.rest k (C.bands l)) / 2 ^ 58
  · rw [h.norm_swap h'.toHas, slack, add_comm (C.against k l)]
    --> ⊢ ‖⟪w, F.damp v⟫ - C.product l k‖ ≤ ↑(C.against l k + C.against k l + C.spare l * C.rest k (C.bands l)) / 2 ^ 58
    exact shorter h' h (by omega)

end Knows

end Jellium.Sharp.HigherOrder.Call

end

end Jellium.Upper.Sharp.HigherOrder.Radius

section Jellium.Upper.Sharp.HigherOrder.Relay

/-!
# Carrying a vector to the other dipole

We send each of the first few modes of one dipole to the other. These *lines* are the rows of a
matrix, which we apply in both directions to the known part of a vector. The true matrix is a
contraction, so the result misses no more than that part did.

The row for such a result is a *relay*, and the row that it carries is its *origin*. The relays 4
and 5 use the overlaps of the modes' holes, and 6 and 7 those of the modes themselves. The main
statements are `Faces.relay`, `Faces.le_singleFault` and `Aims.le_doubleFault`.
-/

open Finset Numerics Jellium.Math Jellium.Kick Jellium.Dipoles Jellium.Sharp.LeadingOrder
open scoped ComplexConjugate ComplexInnerProductSpace

noncomputable section

namespace Jellium.Sharp.HigherOrder

variable {i j k l r σ : ℕ} {F G H : Family} {v w : Orbital}

/-- Takes coordinates from `G` to `F`, through the holes of their modes if `r = 0`. -/
def cross (r : ℕ) (F G : Family) (v : Orbital) : Orbital :=
  F.receivingOp r (star (G.receivingOp r) v)

theorem inner_cross : ⟪v, cross r F G w⟫ = ⟪cross r G F v, w⟫ := by
  rw [cross, cross, ← inner_star_apply (G.receivingOp r), ← inner_star_apply (star _), star_star]

namespace Call

variable (C : Call)

/-- What a relay misses, since it carries only the known part of its origin. -/
def miss (k : ℕ) : ℕ := if k < 4 then 0 else C.rest (node_origin k) (C.carried k)

/-- The damped norm of the vector that we really want. -/
def size (k : ℕ) : ℕ :=
  if k < 4 then 0 else C.rest k 0 + node_damp (node_ceiling (C.family k) 0) (C.miss k)

/-- The error of the product of two origins, across the matrix of relay `k`. -/
def singleFault (k : ℕ) : ℕ :=
  C.fault (k + 1) (node_origin k) + C.against (node_origin (k + 1)) k +
    C.miss (k + 1) * (C.spare k + C.miss k)

/-- The error of the product of two relays. -/
def doubleFault (k l : ℕ) : ℕ := C.fault k l + C.miss k * C.size l + C.rest k 0 * C.miss l

/-- Set `r` of the lines is in the modes of the host (`σ = 0`) or of the guest (`σ = 1`). We use set
1 only if the guest is the first dipole. -/
abbrev Arrives (r σ : ℕ) : Prop := r < 3 ∧ r % 2 + C.side < 2 ∧ (r + C.side + 1) % 2 = σ

/-- The part of its origin that a relay carries. -/
def load (k : ℕ) (G : Family) : Orbital :=
  ∑ i ∈ range (2 * mode_cut (C.carried k)), C.damped (node_origin k) i • G.mode i

/-- The loads of the four relays are so small that none of their words can saturate. -/
abbrev Fits : Prop := ∑ k ∈ range 4, C.whole (4 + k) < 0x3C00000000000000

/-- Relay `k` is meant for the vector `v`, and stands for one within `miss k` of it. -/
def Aims (k : ℕ) (F : Family) (v : Orbital) : Prop :=
  ¬k < 4 ∧ ∃ u, C.Knows k F u ∧ ‖v - u‖ ≤ C.miss k / 2 ^ 29

theorem le_line (r : ℕ) : 10 ≤ node_first_line C.recipe r := le_self_add

variable {C}

namespace Aims

variable (h : C.Aims k F v)
include h

theorem le_size : ‖F.damp v‖ ≤ C.size k / 2 ^ 29 := by
  obtain ⟨late, u, knows, near⟩ := h
  --> late : ¬k < 4;  u : Orbital;  knows : C.Knows k F u;  near : ‖v - u‖ ≤ ↑(C.miss k) / 2 ^ 29
  grw [norm_le_insert' _ (F.damp u), ← map_sub, knows.valid.norm_damp_le (v - u), ← knows.number,
    size, ite_eq_right late]
  --> ⊢ ‖F.damp u‖ + ↑(node_ceiling (C.family k) 0) / 2 ^ 20 * ‖v - u‖ ≤ ↑(C.rest k 0 + node_damp (node_ceiling (C.family k) 0) (C.miss k)) / 2 ^ 29
  exact add_le_units knows.norm_damp_le (le_damp _ near)

/-- The error of the product of two relays. -/
theorem le_doubleFault (h' : C.Aims l F w) :
    ‖⟪v, F.damp w⟫ - C.product k l‖ ≤ C.doubleFault k l / 2 ^ 58 := by
  obtain ⟨⟨x, hx, near⟩, y, hy, close⟩ := And.intro h.2 h'.2
  --> x : Orbital;  hx : C.Knows k F x;  near : ‖v - x‖ ≤ ↑(C.miss k) / 2 ^ 29;  y : Orbital
  --> hy : C.Knows l F y;  close : ‖w - y‖ ≤ ↑(C.miss l) / 2 ^ 29
  grw [show ⟪v, F.damp w⟫ - C.product k l =
        ⟪x, F.damp y⟫ - C.product k l + ⟪v - x, F.damp w⟫ + ⟪F.damp x, w - y⟫ by
      rw [inner_sub_left, inner_sub_right, F.inner_damp, F.inner_damp]; /-> ⊢ ⟪v, F.damp w⟫ - C.product k l = ⟪x, F.damp y⟫ - C.product k l + (⟪v, F.damp w⟫ - ⟪x, F.damp w⟫) + (⟪x, F.damp w⟫ - ⟪x, F.damp y⟫) -/ ring,
    norm_add₃_le, norm_inner_le_norm, norm_inner_le_norm]
  --> ⊢ ‖⟪x, F.damp y⟫ - C.product k l‖ + ‖v - x‖ * ‖F.damp w‖ + ‖F.damp x‖ * ‖w - y‖ ≤ ↑(C.doubleFault k l) / 2 ^ 58
  exact add_le_units (add_le_units (hx.le_fault hy) (mul_le_units near h'.le_size))
    (mul_le_units hx.norm_damp_le close)

end Aims

theorem Knows.le_miss (h : C.Knows (node_origin k) G v) (hk : IsRelay k := by omega) :
    rowDist G.mode (2 * mode_cut (C.carried k)) (C.damped (node_origin k)) (G.damp v) ≤
      C.miss k / 2 ^ 29 := by
  rw [miss, ite_eq_right (by omega)]
  --> ⊢ … ≤ ↑(C.rest (node_origin k) (C.carried k)) / 2 ^ 29
  exact h.le_rest (h.runs.carried hk)

namespace Faces

section

variable (h : C.Faces σ F G)
include h

theorem norm_cross_le : ‖cross r F G v‖ ≤ ‖v‖ :=
  (h.valid.norm_receivingOp_le ..).1.trans (h.symm.valid.norm_receivingOp_le ..).2

theorem sent_le (r : ℕ) (hr : C.Arrives r σ := by omega) :
    node_sent C.recipe r ≤ mode_bands G.number :=
  h.symm.family_eq (r + C.side) ▸ (h.runs.lines r hr.1).1

/-- **A line** holds mode `j` of the sender, carried across to the modes of the receiver. -/
theorem line (hj : j < 2 * mode_cut (node_sent C.recipe r)) (hr : C.Arrives r σ := by omega) :
    C.Knows (node_first_line C.recipe r + j) F (cross r F G (G.mode j)) := by
  obtain ⟨late, kind⟩ : _ ∧ C.kind ≤ 2 := ⟨C.le_line r, min_le_right ..⟩
  --> late : 10 ≤ node_first_line C.recipe r;  kind : C.kind ≤ 2
  have size := (h.norm_cross_le (r := r)).trans (h.symm.valid.isModes.norm_le j)
  --> size : ‖cross r F G (G.mode j)‖ ≤ 1
  have same (F : Family) : F.receivingOp (min r 1) = F.receivingOp r := by simp [Family.receivingOp]
  refine (h.gathers (sheet := 13 + r - C.side) (h.runs.line hr.1 hj) (min r 1) (min r 1)
    (by rw [node_sender, ite_eq_left (by omega), node_role]; omega) (by linarith)
    fun i hi => ?_).holds.knows
    (by grw [size, whole, ite_eq_right (by omega)]; /-> ⊢ 1 ^ 2 ≤ ↑288230376151711744 / 2 ^ 58 -/ norm_num)
  --> i : ℕ;  hi : i < 2 * mode_count F.number
  --> ⊢ ⟪F.list (min r 1) i, G.list (min r 1) j⟫ = ⟪F.mode i, cross r F G (G.mode j)⟫
  rw [h.valid.inner_list _ hi (by omega), same, cross]
  --> ⊢ ⟪F.mode i, (F.receivingOp r) (G.list (min r 1) j)⟫ = ⟪F.mode i, (F.receivingOp r) ((star (G.receivingOp r)) (G.mode j))⟫
  congr 2
  --> ⊢ G.list (min r 1) j = (star (G.receivingOp r)) (G.mode j)
  exact ext_inner_right ℂ fun v => by
    --> v : Orbital  ⊢ ⟪G.list (min r 1) j, v⟫ = ⟪(star (G.receivingOp r)) (G.mode j), v⟫
    rw [h.symm.valid.inner_list _ (hj.trans_le (h.symm.valid.cut_le (h.sent_le r))) (by omega),
      same, ← inner_star_apply, star_star]

theorem origin (k : ℕ) (hk : k % 2 = σ := by omega) :
    C.Has (node_origin k) G ∧ ¬IsRelay (node_origin k) := by
  unfold node_origin
  --> ⊢ C.Has ((k + 1) % 4) G ∧ ¬IsRelay ((k + 1) % 4)
  exact ⟨h.symm.has _, by omega⟩

/-- What a relay delivers has at most the mass of its load, so its coordinates fit into words. -/
theorem norm_load_le (fits : C.Fits) (k : ℕ) (hk : IsRelay k ∧ k % 2 = σ := by omega) :
    letI u := cross (2 * (k / 6)) F G (C.load k G)
    ‖u‖ ^ 2 ≤ C.whole k / 2 ^ 58 ∧ ∀ i, ‖⟪F.mode i, u⟫‖ ≤ 3.9 := by
  have small :=
    (single_le_sum (fun _ _ => zero_le) (mem_range.2 (by omega : k - 4 < 4))).trans_lt fits
  --> small : C.whole (4 + (k - 4)) < 4323455642275676160
  rw [Nat.add_sub_cancel' (by omega)] at small
  --> small : C.whole k < 4323455642275676160
  refine (and_iff_left_of_imp fun le i => ((h.has k).norm_inner_le ..).trans
    (le_of_sq_le_sq (by grw [le, small]; norm_num) (by norm_num))).2 ?_
  --> ⊢ ‖cross (2 * (k / 6)) F G (C.load k G)‖ ^ 2 ≤ ↑(C.whole k) / 2 ^ 58
  grw [h.norm_cross_le, whole, ite_eq_left (by omega),
    ← ((h.origin k).1.masses_zero (h.runs.carried hk.1)).2]
  --> ⊢ ‖C.load k G‖ ^ 2 ≤ rss (range (2 * mode_cut (node_bands C.recipe (node_other k)))) (C.damped (node_origin k)) ^ 2
  simpa [rss, load] using h.symm.valid.isModes.norm_sub_sq_le _ (C.damped (node_origin k)) 0

end

section

variable (h : C.Faces σ F G) (hk : IsRelay k ∧ k % 2 = σ)
include h hk

/-- All lines of a matrix are equally long, except for those of the missing modes. -/
theorem rectangle (sends : σ = C.side) (hj : j < 2 * mode_cut (C.bands k)) :
    letI l := C.lines k + j; letI u := cross (2 * (k / 6)) G F (F.mode j)
    C.Has l G ∧ ¬IsRelay l ∧ (C.bands l = C.carried k ∨ C.bands l = 0 ∧ u = 0) ∧
    HasSpanErrors (C.bands l) (C.tileError l) fun i => ⟪G.mode i, u⟫ - C.plain l i := by
  obtain ⟨sent, bands⟩ := h.runs.rectangles hk.1 (hk.2.trans sends)
  --> sent : node_bands C.recipe k ≤ node_sent C.recipe (2 * (k / 6))
  --> bands : ∀ j < 2 * mode_cut (node_bands C.recipe k), node_bands C.recipe (node_first_line C.recipe (2 * (k / 6)) + j) = node_live (node_family (node_menu C.recipe) (node_side (node_menu C.recipe))) j * node_bands C.recipe (node_other k)
  obtain ⟨late, kind⟩ : 10 ≤ C.lines k ∧ C.kind ≤ 2 := ⟨C.le_line _, min_le_right ..⟩
  have line : C.Knows (C.lines k + j) _ _ :=
    h.symm.line (hj.trans_le (mul_le_mul_right
      (h.runs.checks.cuts.mono ((h.symm.sent_le _).trans h.valid.strengths.bands) sent) 2))
  --> line : C.Knows (C.lines k + j) G (cross (2 * (k / 6)) G F (F.mode j))
  refine ⟨line.toHas, by omega, ?_, line.errs.congr fun x hx => ?_⟩
  --> ⊢ C.bands (C.lines k + j) = C.carried k ∨ C.bands (C.lines k + j) = 0 ∧ cross (2 * (k / 6)) G F (F.mode j) = 0
  · have live := (h.symm.norm_cross_le (r := 2 * (k / 6))).trans (h.valid.norm_mode_le j)
    --> live : ‖cross (2 * (k / 6)) G F (F.mode j)‖ ≤ ↑(node_live F.number j)
    rw [Call.bands, bands j hj, h.family_eq C.side]
    --> ⊢ node_live F.number j * node_bands C.recipe (node_other k) = C.carried k ∨ node_live F.number j * node_bands C.recipe (node_other k) = 0 ∧ …
    unfold node_live at live ⊢
    --> live : ‖cross (2 * (k / 6)) G F (F.mode j)‖ ≤ ↑(if mode_order F.number (j / 2) < j % 2 then 0 else 1)
    --> ⊢ (if mode_order F.number (j / 2) < j % 2 then 0 else 1) * node_bands C.recipe (node_other k) = C.carried k ∨ (if mode_order F.number (j / 2) < j % 2 then 0 else 1) * node_bands C.recipe (node_other k) = 0 ∧ …
    split_ifs at live ⊢
    --> h✝ : mode_order F.number (j / 2) < j % 2;  live : ‖cross (2 * (k / 6)) G F (F.mode j)‖ ≤ ↑0
    --> ⊢ 0 * node_bands C.recipe (node_other k) = C.carried k ∨ 0 * node_bands C.recipe (node_other k) = 0 ∧ …
    exacts [.inr (by simpa using live), .inl (one_mul _)]
  --> x : ℕ;  hx : x < 2 * C.bands (C.lines k + j)
  --> ⊢ C.tileError (C.lines k + j) x = C.error (2 * C.start (C.lines k + j) + x)
  · rw [line.error_eq hx, rowError, ite_eq_left (by omega), ite_eq_right (by omega), add_zero]

variable (fits : C.Fits)
include fits

/-- A coordinate of a relay to the sender has the errors of one line. -/
theorem le_wrong (sends : σ = C.side) (hj : j < 2 * mode_cut (C.bands k)) :
    ‖⟪F.mode j, cross (2 * (k / 6)) F G (C.load k G)⟫ - C.plain k j‖ ≤
      C.wrong k (C.lines k + j) / 2 ^ 29 := by
  obtain ⟨line, plain, bands, errs⟩ := h.rectangle hk sends hj
  --> line : C.Has (C.lines k + j) G;  plain : ¬IsRelay (C.lines k + j)
  --> bands : C.bands (C.lines k + j) = C.carried k ∨ C.bands (C.lines k + j) = 0 ∧ cross (2 * (k / 6)) G F (F.mode j) = 0
  --> errs : HasSpanErrors (C.bands (C.lines k + j)) (C.tileError (C.lines k + j)) fun i => ⟪G.mode i, cross (2 * (k / 6)) G F (F.mode j)⟫ - C.plain (C.lines k + j) i
  obtain ⟨origin, early⟩ := h.origin k
  --> origin : C.Has (node_origin k) G;  early : ¬IsRelay (node_origin k)
  have le : C.bands (C.lines k + j) ≤ C.bands (node_origin k) :=
    le_trans (by clear * - bands; grind) (h.runs.carried (by omega))
  grw [(h.has k).plain_relay hj (by omega), relayWord, ite_eq_left (by omega),
    line.rounds_inner origin ⟨plain, early⟩ (.inr ((h.norm_load_le fits k).2 j)), inner_cross]
  --> ⊢ ‖⟪cross (2 * (k / 6)) G F (F.mode j), C.load k G⟫ - C.product (C.lines k + j) (node_origin k)‖ + 4 / 2 ^ 29 ≤ …
  generalize cross _ G F _ = u, C.lines k + j = l at *
  --> u : Orbital;  l : ℕ;  line : C.Has l G;  plain : ¬IsRelay l
  --> bands : C.bands l = C.carried k ∨ C.bands l = 0 ∧ u = 0
  --> errs : HasSpanErrors (C.bands l) (C.tileError l) fun i => ⟪G.mode i, u⟫ - C.plain l i
  --> le : C.bands l ≤ C.bands (node_origin k)
  --> ⊢ ‖⟪u, C.load k G⟫ - C.product l (node_origin k)‖ + 4 / 2 ^ 29 ≤ ↑(C.wrong k l) / 2 ^ 29
  have sum : ⟪u, C.load k G⟫ =
      ∑ i ∈ range (2 * mode_cut (C.bands l)), conj ⟪G.mode i, u⟫ * C.damped (node_origin k) i := by
    rcases bands with e | e <;> simp [e, load, mul_comm]
  grw [sum, product, common, min_eq_left le, ← sum_sub_distrib, norm_sum_le]
  --> ⊢ ∑ i ∈ range (2 * mode_cut (C.bands l)), ‖(starRingEnd ℂ) ⟪G.mode i, u⟫ * C.damped (node_origin k) i - (starRingEnd ℂ) (C.plain l i) * C.damped (node_origin k) i‖ + 4 / 2 ^ 29 ≤ ↑(C.wrong k l) / 2 ^ 29
  simp only [← sub_mul, ← map_sub, norm_mul, Complex.norm_conj]
  --> ⊢ ∑ x ∈ range (2 * mode_cut (C.bands l)), ‖⟪G.mode x, u⟫ - C.plain l x‖ * ‖C.damped (node_origin k) x‖ + 4 / 2 ^ 29 ≤ ↑(C.wrong k l) / 2 ^ 29
  grw [errs.sum_le line.cuts line.row.bands_le le_rfl fun x hx => (origin.le_root le hx).2,
    le_div_add_one (∑ _ ∈ _, _) 0x20000000, wrong]
  --> ⊢ ↑536870912 * (↑((∑ x ∈ range (2 * C.bands l), C.tileError l x * C.root 1 (2 * C.start (node_origin k) + x)) / 536870912) + 1) / 2 ^ 58 + 4 / 2 ^ 29 ≤ ↑((∑ x ∈ range (2 * C.bands l), C.tileError l x * C.root 1 (2 * C.start (node_origin k) + x)) / 536870912 + 5) / 2 ^ 29
  push_cast
  --> ⊢ 536870912 * … / 2 ^ 58 + 4 / 2 ^ 29 ≤ (↑(… / 536870912) + 5) / 2 ^ 29
  linarith

/-- A relay to the receiver has the errors of all lines, each with its own factor. -/
theorem hasSpanErrors_combined (receives : σ ≠ C.side) :
    HasSpanErrors (C.bands k) (C.combinedError k) fun i =>
      ⟪F.mode i, cross (2 * (k / 6)) F G (C.load k G)⟫ - C.plain k i := by
  have relay := h.has k
  --> relay : C.Has k F
  obtain ⟨origin, early⟩ := h.origin k
  --> origin : C.Has (node_origin k) G;  early : ¬IsRelay (node_origin k)
  have le := h.runs.carried hk.1
  --> le : node_bands C.recipe (node_other k) ≤ node_bands C.recipe (node_origin k)
  refine (HasSpanErrors.sum
    (ε := fun j i => C.damped (node_origin k) j *
      (⟪F.mode i, cross (2 * (k / 6)) F G (G.mode j)⟫ - centre (C.lineWord (C.lines k + j) i)))
    fun j hj => ?_).add
    (.of_joint (ε := 0) (t := 4 / 2 ^ 29) relay.cuts relay.row.bands_le le_rfl (by norm_num)
      (by norm_num [rss])) fun i hi => ?_
  --> j : ℕ;  hj : j < 2 * mode_cut (C.carried k)
  --> ⊢ HasSpanErrors (C.bands k) (fun x => if C.bands (C.lines k + j) = 0 then 0 else node_scale (node_damp (C.strength (C.place (node_origin k)) (j / 2)) (light_size (C.result (2 * C.place (node_origin k) + j)))) (C.tileError (C.lines k + j) x)) fun i => C.damped (node_origin k) j * (⟪F.mode i, cross (2 * (k / 6)) F G (G.mode j)⟫ - centre (C.lineWord (C.lines k + j) i))
  · have lt := hj.trans_le (origin.cut_le le)
    --> lt : j < 2 * mode_cut (C.bands (node_origin k))
    have other :
        letI l := node_other k
        (IsRelay l ∧ l % 2 = 1 - σ) ∧ l / 6 = k / 6 ∧ node_other l = k := by
      clear * - hk; grind [node_other]
    have matrix := h.symm.rectangle other.1 (by have : C.side < 2 := side_lt _; omega) hj
    simp only [lines, carried, lineWord, other.2] at matrix ⊢
    --> ⊢ HasSpanErrors (C.bands k) (fun x => if C.bands (node_first_line C.recipe (2 * (k / 6)) + j) = 0 then 0 else node_scale … (C.tileError (node_first_line C.recipe (2 * (k / 6)) + j) x)) fun i => C.damped (node_origin k) j * (… - centre (if C.bands (node_first_line C.recipe (2 * (k / 6)) + j) = 0 then light_zero else C.result (2 * C.place (node_first_line C.recipe (2 * (k / 6)) + j) + i)))
    obtain ⟨line, plain, bands, errs⟩ := matrix
    --> line : C.Has (node_first_line C.recipe (2 * (k / 6)) + j) F
    --> plain : ¬IsRelay (node_first_line C.recipe (2 * (k / 6)) + j)
    --> bands : C.bands (node_first_line C.recipe (2 * (k / 6)) + j) = C.bands k ∨ C.bands (node_first_line C.recipe (2 * (k / 6)) + j) = 0 ∧ cross (2 * (k / 6)) F G (G.mode j) = 0
    --> errs : HasSpanErrors (C.bands (node_first_line C.recipe (2 * (k / 6)) + j)) (C.tileError (node_first_line C.recipe (2 * (k / 6)) + j)) fun i => ⟪F.mode i, cross (2 * (k / 6)) F G (G.mode j)⟫ - C.plain (node_first_line C.recipe (2 * (k / 6)) + j) i
    split_ifs with empty
    --> empty : C.bands (node_first_line C.recipe (2 * (k / 6)) + j) = 0
    --> ⊢ HasSpanErrors (C.bands k) (fun x => 0) fun i => C.damped (node_origin k) j * (… - centre light_zero)
    · rcases bands with e | e
      --> e : C.bands (node_first_line C.recipe (2 * (k / 6)) + j) = C.bands k
      exacts [by simp [HasSpanErrors, ← e, empty, line.cuts.zero], by simp [HasSpanErrors, e]]
    --> empty : ¬C.bands (node_first_line C.recipe (2 * (k / 6)) + j) = 0
    --> ⊢ HasSpanErrors (C.bands k) (fun x => …) fun i => C.damped (node_origin k) j * (… - centre (C.result …))
    refine .mul (bands.resolve_right (empty ·.1) ▸
      errs.mono 1 zero_le_one (fun i hi => by rw [line.plain_eq hi plain, one_mul]) (by simp)) ?_
    --> ⊢ ‖C.damped (node_origin k) j‖ ≤ ↑… / 2 ^ 29
    rw [damped, origin.plain_eq lt early, origin.strength_eq (by omega), norm_mul, placeStrength,
      Complex.norm_of_nonneg (by positivity)]
    --> ⊢ ↑(node_strength (C.family (node_origin k)) (j / 2)) / 2 ^ 20 * ‖centre …‖ ≤ ↑(node_damp (node_strength (C.family (node_origin k)) (j / 2)) (light_size (C.result (2 * C.place (node_origin k) + j)))) / 2 ^ 29
    exact le_damp _ (norm_centre_le_size _)
  -- Each word is rounded once.
  --> i : ℕ;  hi : i < 2 * mode_cut (C.bands k)
  --> ⊢ ‖…‖ ≤ ‖∑ j ∈ range (2 * mode_cut (C.carried k)), C.damped (node_origin k) j * (⟪F.mode i, cross (2 * (k / 6)) F G (G.mode j)⟫ - centre (C.lineWord (C.lines k + j) i))‖ + ‖↑(‖0 i‖ + 4 / 2 ^ 29)‖
  rw [relay.plain_relay hi (by omega), relayWord, ite_eq_right (by omega)]
  --> ⊢ ‖… - centre (C.combined k i)‖ ≤ …
  refine (origin.rounds_weighed (y := fun j => centre (C.lineWord (C.lines k + j) i)) early le
    (fun _ _ _ _ => by rw [← add_assoc]; /-> x✝ : x✝² + 2 * x✝¹ < 2 * mode_cut (node_bands C.recipe (node_other k))  ⊢ Total 1 (node_times x✝³ (C.lineWord (C.lines k + x✝² + 2 * x✝¹) i) (C.result (2 * C.place (node_origin k) + x✝² + 2 * x✝¹))) ((reIm x✝³) (centre (C.lineWord (C.lines k + x✝² + 2 * x✝¹) i) * centre (C.result (2 * C.place (node_origin k) + x✝² + 2 * x✝¹)))) -/ exact total_times ..)
    (.inr ((h.norm_load_le fits _).2 i))).trans (add_le_add (congrArg norm ?_).le (by simp))
  --> ⊢ … - ∑ i_1 ∈ range (2 * mode_cut (node_bands C.recipe (node_other k))), centre (C.lineWord (C.lines k + i_1) i) * C.damped (node_origin k) i_1 = …
  simp only [cross, load, map_sum, map_smul, inner_sum, inner_smul_right, mul_sub, sum_sub_distrib,
    mul_comm (centre _)]

end

variable (fits : C.Fits)
include fits

/-- **A relay** holds its load, carried across to the other dipole. -/
theorem relay (h : C.Faces σ F G) (k : ℕ) (hk : IsRelay k ∧ k % 2 = σ := by omega) :
    C.Knows k F (cross (2 * (k / 6)) F G (C.load k G)) := by
  have K := h.has k
  --> K : C.Has k F
  refine Holds.knows
    ⟨K, .congr ?_ fun _ hx => (K.error_eq hx).trans (ite_eq_right (· hk.1)), by omega⟩
    (h.norm_load_le fits k).1
  --> ⊢ HasSpanErrors (C.bands k) (fun x => if k % 2 ≠ C.side then C.combinedError k x else if x % 2 = 0 then C.innerError k (x / 2) else 0) fun i => ⟪F.mode i, cross (2 * (k / 6)) F G (C.load k G)⟫ - C.plain k i
  by_cases sends : σ = C.side
  --> sends : σ = C.side
  · refine .of_bands K.cuts K.row.bands_le fun b hb => ?_
    --> b : ℕ;  hb : b < C.bands k
    --> ⊢ (rss (band b) …) ≤ ↑(if k % 2 ≠ C.side then C.combinedError k (2 * b) else if 2 * b % 2 = 0 then C.innerError k (2 * b / 2) else 0) / 2 ^ 29
    rw [ite_eq_right (by omega), ite_eq_left (by omega), Nat.mul_div_cancel_left _ two_pos, rss,
      sum_band]
    --> ⊢ √(∑ i ∈ range (2 * node_width b), ‖⟪F.mode (2 * mode_cut b + i), …⟫ - C.plain k (2 * mode_cut b + i)‖ ^ 2) ≤ ↑(C.innerError k b) / 2 ^ 29
    exact sqrt_le_node_root <| sum_le_units fun j hj =>
      sq_le_node_sq <|
        h.le_wrong hk fits sends (K.lt_of_mem hb (by clear * - hj; /-> j : ℕ;  hj : j < 2 * node_width b  ⊢ 2 * mode_cut b + j ∈ band b -/ grind [band, node_width]))
  --> sends : ¬σ = C.side
  · exact (h.hasSpanErrors_combined hk fits sends).congr fun _ _ => ite_eq_left (by omega)

/-- A relay is meant for the whole damped vector of its origin. -/
theorem aims (h : C.Faces σ F G) (k : ℕ) (origin : C.Knows (node_origin k) G v)
    (hk : IsRelay k ∧ k % 2 = σ := by omega) : C.Aims k F (cross (2 * (k / 6)) F G (G.damp v)) := by
  refine ⟨by omega, _, h.relay fits k, ?_⟩
  --> ⊢ ‖cross (2 * (k / 6)) F G (G.damp v) - cross (2 * (k / 6)) F G (C.load k G)‖ ≤ ↑(C.miss k) / 2 ^ 29
  rw [cross, cross, ← map_sub, ← map_sub]
  --> ⊢ ‖(F.receivingOp (2 * (k / 6))) ((star (G.receivingOp (2 * (k / 6)))) (G.damp v - C.load k G))‖ ≤ ↑(C.miss k) / 2 ^ 29
  exact h.norm_cross_le.trans (origin.valid.isModes.norm_sub_le_rowDist.trans origin.le_miss)

/-- **A product across the matrix.** What the one relay doesn't carry meets only what the other
doesn't see. -/
theorem le_singleFault (h : C.Faces 0 H G) (k : ℕ) (a : C.Knows (node_origin k) G v)
    (b : C.Knows (node_origin (k + 1)) H w) (hk : k = 4 ∨ k = 6 := by omega) :
    ‖⟪cross (2 * (k / 6)) G H (H.damp w), G.damp v⟫ - C.product (k + 1) (node_origin k)‖ ≤
      C.singleFault k / 2 ^ 58 := by
  obtain ⟨-, u, known, near⟩ := h.aims fits k a
  --> u : Orbital;  known : C.Knows k H u
  --> near : ‖cross (2 * (k / 6)) H G (G.damp v) - u‖ ≤ ↑(C.miss k) / 2 ^ 29
  have first := (h.symm.relay fits (k + 1)).le_fault a
  --> first : ‖⟪cross (2 * ((k + 1) / 6)) G H (C.load (k + 1) H), G.damp v⟫ - C.product (k + 1) (node_origin k)‖ ≤ ↑(C.fault (k + 1) (node_origin k)) / 2 ^ 58
  obtain ⟨miss, le⟩ := And.intro b.le_miss (h.runs.carried (k := k + 1) (by omega))
  --> miss : rowDist H.mode (2 * mode_cut (C.carried (k + 1))) (C.damped (node_origin (k + 1))) (H.damp w) ≤ ↑(C.miss (k + 1)) / 2 ^ 29
  --> le : node_bands C.recipe (node_other (k + 1)) ≤ node_bands C.recipe (node_origin (k + 1))
  simp only [load, carried, show node_other (k + 1) = k from ite_eq_right (by omega),
    show (k + 1) / 6 = k / 6 by omega, ← inner_cross] at first miss le ⊢
  --> first : ‖⟪∑ x ∈ range (2 * mode_cut (C.bands k)), C.damped (node_origin (k + 1)) x • H.mode x, cross (2 * (k / 6)) H G (G.damp v)⟫ - C.product (k + 1) (node_origin k)‖ ≤ …
  --> miss : rowDist H.mode (2 * mode_cut (C.bands k)) (C.damped (node_origin (k + 1))) (H.damp w) ≤ ↑(C.miss (k + 1)) / 2 ^ 29
  --> le : node_bands C.recipe k ≤ node_bands C.recipe (node_origin (k + 1))
  --> ⊢ ‖⟪H.damp w, cross (2 * (k / 6)) H G (G.damp v)⟫ - C.product (k + 1) (node_origin k)‖ ≤ ↑(C.singleFault k) / 2 ^ 58
  have second := h.valid.isModes.norm_inner_rest_le.trans (add_le_units
    (b.damped_against known.toHas le) (mul_le_units miss known.le_spare rowDist_nonneg))
  --> second : ‖⟪H.damp w - ∑ i ∈ range (2 * mode_cut (C.bands k)), C.damped (node_origin (k + 1)) i • H.mode i, u⟫‖ ≤ ↑(C.against (node_origin (k + 1)) k + C.miss (k + 1) * C.spare k) / 2 ^ 58
  have third := (norm_inner_le_norm (𝕜 := ℂ) _ _).trans
    (mul_le_units (h.valid.isModes.norm_sub_le_rowDist.trans miss) near)
  --> third : ‖⟪H.damp w - ∑ i ∈ range (2 * mode_cut (C.bands k)), C.damped (node_origin (k + 1)) i • H.mode i, cross (2 * (k / 6)) H G (G.damp v) - u⟫‖ ≤ ↑(C.miss (k + 1) * C.miss k) / 2 ^ 58
  refine le_of_eq_of_le (congrArg norm ?_)
    ((norm_add_le_of_le (norm_add_le_of_le first second) third).trans_eq
      (by push_cast [singleFault]; /-> ⊢ ↑(C.fault (k + 1) (node_origin k)) / 2 ^ 58 + (↑(C.against (node_origin (k + 1)) k) + ↑(C.miss (k + 1)) * ↑(C.spare k)) / 2 ^ 58 + ↑(C.miss (k + 1)) * ↑(C.miss k) / 2 ^ 58 = (↑(C.fault (k + 1) (node_origin k)) + ↑(C.against (node_origin (k + 1)) k) + ↑(C.miss (k + 1)) * (↑(C.spare k) + ↑(C.miss k))) / 2 ^ 58 -/ ring))
  --> ⊢ … = ⟪∑ x ∈ range (2 * mode_cut (C.bands k)), C.damped (node_origin (k + 1)) x • H.mode x, cross (2 * (k / 6)) H G (G.damp v)⟫ - C.product (k + 1) (node_origin k) + ⟪H.damp w - ∑ i ∈ range (2 * mode_cut (C.bands k)), C.damped (node_origin (k + 1)) i • H.mode i, u⟫ + ⟪H.damp w - ∑ i ∈ range (2 * mode_cut (C.bands k)), C.damped (node_origin (k + 1)) i • H.mode i, cross (2 * (k / 6)) H G (G.damp v) - u⟫
  simp only [inner_sub_left, inner_sub_right]
  --> ⊢ … = … + (⟪H.damp w, u⟫ - ⟪∑ x ∈ range (2 * mode_cut (C.bands k)), C.damped (node_origin (k + 1)) x • H.mode x, u⟫) + (⟪H.damp w, cross (2 * (k / 6)) H G (G.damp v)⟫ - ⟪∑ x ∈ range (2 * mode_cut (C.bands k)), C.damped (node_origin (k + 1)) x • H.mode x, cross (2 * (k / 6)) H G (G.damp v)⟫ - (⟪H.damp w, u⟫ - ⟪∑ x ∈ range (2 * mode_cut (C.bands k)), C.damped (node_origin (k + 1)) x • H.mode x, u⟫))
  ring

end Faces

end Call

end Jellium.Sharp.HigherOrder

end

end Jellium.Upper.Sharp.HigherOrder.Relay

section Jellium.Upper.Sharp.HigherOrder.Scatter

/-!
# The wave that a kick scatters out of a hole

The amplitude `Z` of a kick `v` is nonlocal, but every kicked hole lies in its graph. So for a hole
`h` and any number `α`, the local wave `K = (v - α) h` gives `α Z h = (1 - 𝐏 - Z) K`. We take for
`α` the mean of the kick over the hole. Then `K` is smallest, and `α` tells us its norm.

The higher orders of an entry depend on its two holes only through such waves.

The *guest* `A` is the dipole whose upper hole we expand, and the *host* `B` is the other one. The
flag `swap` is 0 for a direct entry and 1 for exchange. Here and in `Entry.lean`, the letters `K`
and `L` stand for waves. The paper calls the first `ξ`, since its `K` is the shared pair. The main
statement is `ShellDipole.exists_higherOrders_eq`.
-/

open Finset Numerics Jellium.Math Jellium.Kick Jellium.Dipoles Jellium.Sharp.Sea
  Jellium.Sharp.LeadingOrder Jellium.Sharp.HigherOrder
open scoped ComplexConjugate ComplexInnerProductSpace

noncomputable section

namespace Jellium.Sharp

variable {u : Space → ℂ} {i s t : ℕ} {h : Orbital}

theorem HigherOrder.bar_mulOp (hu : IsKick u) (v : Orbital) :
    bar (mulOp u v) = star (mulOp u) (bar v) := by
  obtain ⟨f, h⟩ := exists_hasValues v
  --> f : Space → ℂ;  h : HasValues v f
  rw [star_mulOp hu.memLp]
  --> ⊢ bar ((mulOp u) v) = (mulOp fun x => (starRingEnd ℂ) (u x)) (bar v)
  exact (h.mul hu.memLp).conjugate.unique (h.conjugate.mul hu.memLp.star) (by simp)

theorem HigherOrder.inner_bar_swap (v w : Orbital) : ⟪bar v, w⟫ = ⟪bar w, v⟫ := by
  rw [← pairing_eq_inner, pairing_comm, pairing_eq_inner]

/-- A hole may change sides in the integral of a triple product. -/
theorem HigherOrder.inner_localOp_swap (v η f : Orbital) :
    ⟪localOp v η, f⟫ = ⟪v, localOp f (bar η)⟫ := by
  rw [localOp_apply, ← inner_star_apply, star_mulOp (memLp_seaValue η), localOp_apply]
  --> ⊢ ⟪v, (mulOp fun x => (starRingEnd ℂ) (seaValue η x)) f⟫ = ⟪v, (mulOp (seaValue (bar η))) f⟫
  refine congrArg (⟪v, mulOp · f⟫) (funext fun z => ?_)
  --> z : Space  ⊢ (starRingEnd ℂ) (seaValue η z) = seaValue (bar η) z
  rw [seaValue, seaValue, inner_conj_symm, ← bar_freeHole, inner_bar_swap, bar_bar, bar_freeHole]

namespace HigherOrder

/-- The mean of a kick over an orbital. -/
def kickMean (u : Space → ℂ) (h : Orbital) : ℂ := ⟪h, mulOp u h⟫ / ⟪h, h⟫

/-- The wave that a kick scatters out of an orbital. It is the part of the kicked orbital that is
orthogonal to the original. -/
def scatter (u : Space → ℂ) (h : Orbital) : Orbital := mulOp u h - kickMean u h • h

/-- The particle by which an orbital misses the graph of the amplitude. -/
def Family.offGraph (F : Family) : Op := 1 - 𝐏 - F.op

theorem inner_eq_kickMean (u : Space → ℂ) (h : Orbital) :
    ⟪h, mulOp u h⟫ = kickMean u h * ‖h‖ ^ 2 := by
  by_cases zero : h = 0 <;> simp [kickMean, zero]

theorem norm_scatter_sq (hu : IsKick u) (h : Orbital) :
    ‖scatter u h‖ ^ 2 = ‖h‖ ^ 2 * (1 - ‖kickMean u h‖ ^ 2) := by
  rw [scatter, norm_sub_rev, norm_sub_sq (𝕜 := ℂ), norm_kick hu, inner_smul_left, inner_eq_kickMean,
    ← mul_assoc, Complex.conj_mul']
  --> ⊢ ‖kickMean u h • h‖ ^ 2 - 2 * RCLike.re (↑‖kickMean u h‖ ^ 2 * ↑‖h‖ ^ 2) + ‖h‖ ^ 2 = ‖h‖ ^ 2 * (1 - ‖kickMean u h‖ ^ 2)
  simp [norm_smul, ← Complex.ofReal_pow]
  --> ⊢ (‖kickMean u h‖ * ‖h‖) ^ 2 - 2 * (‖kickMean u h‖ ^ 2 * ‖h‖ ^ 2) + ‖h‖ ^ 2 = ‖h‖ ^ 2 * (1 - ‖kickMean u h‖ ^ 2)
  ring

theorem kickMean_bar (hu : IsKick u) (h : Orbital) : kickMean u (bar h) = kickMean u h := by
  simp only [kickMean, inner_bar_swap h, bar_mulOp hu, bar_bar, ← inner_star_apply (star _),
    star_star]

end HigherOrder

namespace LeadingOrder.ShellDipole

variable (A B : ShellDipole)

/-- The modes of the dipole in sea `s`. -/
abbrev family (s : ℕ) : Family := ⟨2 * A.shell + s, A.motion⟩

/-- The amplitude of the dipole's kick in sea `s`. -/
abbrev op (s : ℕ) : Op := (A.family s).op

/-- A solution for the other end of the entry, with the host's kick alone. -/
def source (s swap : ℕ) : Orbital :=
  if swap = 0 then mulOp (B.kick s) (mulOp (A.kick 0) (A.hole 1)) else bar (B.hole 0)

/-- The higher orders of an entry, for the guest `A` and the host `B`. The guest's kick enters
conjugated. -/
def higherOrders (s swap : ℕ) : ℂ :=
  letI x := if swap = 0 then A.endpoint 1 else B.endpoint 0
  green (fun z => conj (A.kick 0 z) * B.kick s z) x (A.endpoint 0) -
    ⟪A.source B s swap, bar (A.hole 0)⟫

theorem kick_comm (s t : ℕ) (v : Orbital) :
    mulOp (A.kick s) (mulOp (B.kick t) v) = mulOp (B.kick t) (mulOp (A.kick s) v) := by
  simp only [← mulOp_mulOp (isKick _ _).memLp (isKick _ _).memLp, mul_comm]

theorem kickMean_kick : kickMean (B.kick t) (mulOp (A.kick s) h) = kickMean (B.kick t) h := by
  simp only [kickMean, ← A.kick_comm B, inner_kick (A.isKick s)]

/-- The functions of the roles 2 to 8, in terms of the moved dipole's own kick and holes. -/
theorem lists (s : ℕ) (lt : s < 2 := by omega) :
    letI F := A.family s
    (∀ i, F.list roleKickedMode i = star (mulOp (A.kick s)) (F.mode i) - F.mode i) ∧
    (∀ i, F.list roleKickedHole i =
      𝐏 (star (mulOp (A.kick s)) (F.list roleHole i)) - F.list roleHole i) ∧
    (∀ i, F.list roleEcho i = localOp (F.mode i) (A.hole 0)) ∧
    (∀ i,
      letI w := star (mulOp (A.kick s)) (F.list roleHole i)
      F.list roleFeed i =
        localOp (w - (⟪A.hole 1, w⟫ / ⟪A.hole 1, A.hole 1⟫) • A.hole 1) (bar (A.hole 1))) ∧
    F.list roleKick 0 = kickVec (A.kick s) ∧ F.list roleUpperHole 0 = bar (A.hole 0) ∧
    F.list roleLowerHole 0 = mulOp (A.kick 0) (A.hole 1) := by
  have hkick (s) : IsTransported A.motion (mulOp (shellKick s A.shell)) (mulOp (A.kick s)) :=
    fun _ => mulOp_transport _ _ (isKick_shellKick ..).memLp
  have vec := (hasValues_kickVec (A.isKick s)).unique
    ((hasValues_kickVec (isKick_shellKick s A.shell)).transport A.motion) fun _ => rfl
  --> vec : kickVec (A.kick s) = (transport A.motion) (kickVec (shellKick s A.shell))
  unfold family
  generalize e : 2 * A.shell + s = f
  --> f : ℕ;  e : 2 * A.shell + s = f  ⊢ (long)
  simp (disch := decide) only [Family.list_eq]
  simp [Family.list, Family.mode, listed, singleFun, receiver, Nat.mul_add_div, fermiProj_transport,
    show f % 2 = s ∧ f / 2 = A.shell by omega, hole, hkick _ _, (hkick _).adjoint _, vec, smul_sub,
    isTransported_localOp _ _ _, LeadingOrder.bar_transport, inner_transport, norm_transport,
    mul_div_assoc, mul_smul]

variable {A} (H : ShellChecks) (hA : A.shell < mode_shells)
include H hA

theorem shell_lt : A.shell < shell_count := hA.trans_le H.sizes.1

theorem valid (s : ℕ) (lt : s < 2 := by omega) : (A.family s).Valid :=
  ⟨H, show 2 * A.shell + s < 2 * mode_shells by omega⟩

theorem op_eq (s : ℕ) (hs : s < 2 := by omega) : A.op s = amplitude 1 (A.kick s) := by
  simp only [op, Family.op, familyOp, twin_eq (mem_range.2 hs)]
  --> ⊢ (transported A.motion) (amplitude 1 (shellKick s A.shell)) = amplitude 1 (A.kick s)
  exact (isTransported_amplitude _ (H.sea.shell (shell_lt H hA) s).1.weak.1).eq

theorem op_proj (hs : s < 2) (v : Orbital) : A.op s (𝐏 v) = A.op s v := by
  rw [op_eq H hA s, ← mul_apply_eq_comp, amplitude_mul_proj (weak H.sea (shell_lt H hA) s)]

/-- The amplitude sees only the hole in an orbital. -/
theorem norm_bare_sq_le (hs : s < 2) (v : Orbital) :
    ‖(A.family s).bare v‖ ^ 2 + ‖v - 𝐏 v‖ ^ 2 ≤ ‖v‖ ^ 2 := by
  grw [norm_sq_split v, ← (valid H hA s).norm_bare_le (𝐏 v)]
  --> ⊢ ‖(A.family s).bare v‖ ^ 2 + ‖v - 𝐏 v‖ ^ 2 ≤ ‖(A.family s).bare (𝐏 v)‖ ^ 2 + ‖v - 𝐏 v‖ ^ 2
  simp only [Family.bare, mul_apply_eq_comp, op_proj H hA hs, le_refl]

/-- **A kicked hole lies in the graph**: the amplitude turns its part in the sea into its part
outside. -/
theorem offGraph_kick (hs : s < 2) (hh : 𝐏 h = h) :
    (A.family s).offGraph (mulOp (A.kick s) h) = 0 := by
  rw [Family.offGraph, sub_apply, ← op_proj H hA hs, op_eq H hA s, ← toeplitz_hole hh,
    Kick.amplitude, mul_apply_eq_comp, seaInverse_toeplitz (weak H.sea (shell_lt H hA) s),
    excitation_apply, hh]
  --> ⊢ (1 - 𝐏) ((mulOp (A.kick s)) h) - ((mulOp (A.kick s)) h - 𝐏 ((mulOp (A.kick s)) h)) = 0
  exact sub_self _

theorem proj_bar_hole : 𝐏 (bar (A.hole 0)) = bar (A.hole 0) := by
  rw [← bar_fermiProj, proj_hole H.sea (shell_lt H hA)]

theorem norm_hole_le (e : ℕ) : ‖A.hole e‖ ≤ 1.9 := by
  obtain ⟨near, norm⟩ := near_hole H.sea (shell_lt H hA) e
  --> near : ‖A.hole e - (A.table (sea_hole_table A.shell 0) + ((-1) ^ e * Complex.I) • A.table (sea_hole_table A.shell 1))‖ ≤ sea_hole_error A.shell
  --> norm : ‖A.table (sea_hole_table A.shell 0) + ((-1) ^ e * Complex.I) • A.table (sea_hole_table A.shell 1)‖ = light_hole_norm A.shell
  linarith [(norm_sub_norm_le ..).trans near, (H.hole_norm hA).2]

/-- A feed receives what the guest makes of the wave from its own kicked hole. -/
theorem inner_feed :
    letI F := A.family 0
    ⟪F.list roleFeed i, kickVec (B.kick s)⟫ =
      ⟪F.list roleHole i, scatter (B.kick s) (mulOp (A.kick 0) (A.hole 1))⟫ := by
  obtain ⟨-, -, -, feed, -⟩ := A.lists 0
  --> feed : ∀ (i : ℕ), (A.family 0).list 5 i = (localOp ((star (mulOp (A.kick 0))) ((A.family 0).list 0 i) - (⟪A.hole 1, (star (mulOp (A.kick 0))) ((A.family 0).list 0 i)⟫ / ⟪A.hole 1, A.hole 1⟫) • A.hole 1)) (bar (A.hole 1))
  rw [feed, inner_localOp_swap, bar_bar, localOp_kickVec (B.isKick s), scatter, kickMean_kick,
    ← A.kick_comm B, ← map_smul, ← map_sub]
  --> ⊢ ⟪(star (mulOp (A.kick 0))) ((A.family 0).list 0 i) - (⟪A.hole 1, (star (mulOp (A.kick 0))) ((A.family 0).list 0 i)⟫ / ⟪A.hole 1, A.hole 1⟫) • A.hole 1, ((mulOp (B.kick s) - 1) * 𝐏) (A.hole 1)⟫ = ⟪(A.family 0).list 0 i, (mulOp (A.kick 0)) ((mulOp (B.kick s)) (A.hole 1) - kickMean (B.kick s) (A.hole 1) • A.hole 1)⟫
  conv_rhs => rw [← star_star (mulOp (A.kick 0)), inner_star_apply]
  --> ⊢ … = ⟪(star (mulOp (A.kick 0))) ((A.family 0).list 0 i), (mulOp (B.kick s)) (A.hole 1) - …⟫
  simp only [mul_apply_eq_comp, proj_hole H.sea (shell_lt H hA), sub_apply, one_apply_eq_self,
    kickMean, inner_sub_left, inner_sub_right, inner_smul_left, inner_smul_right, map_div₀,
    inner_conj_symm]
  by_cases zero : A.hole 1 = 0
  --> zero : A.hole 1 = 0  ⊢ (long)
  · simp [zero]
  --> zero : ¬A.hole 1 = 0  ⊢ (long)
  · rw [div_mul_cancel₀ _ (inner_self_ne_zero.2 zero)]; /-> ⊢ ⟪…, (mulOp (B.kick s)) (A.hole 1)⟫ - ⟪…, A.hole 1⟫ / ⟪A.hole 1, A.hole 1⟫ * ⟪A.hole 1, (mulOp (B.kick s)) (A.hole 1)⟫ - (⟪…, A.hole 1⟫ - ⟪(star (mulOp (A.kick 0))) ((A.family 0).list 0 i), A.hole 1⟫) = ⟪(star (mulOp (A.kick 0))) ((A.family 0).list 0 i), (mulOp (B.kick s)) (A.hole 1)⟫ - ⟪A.hole 1, (mulOp (B.kick s)) (A.hole 1)⟫ / ⟪A.hole 1, A.hole 1⟫ * ⟪(star (mulOp (A.kick 0))) ((A.family 0).list 0 i), A.hole 1⟫ -/ ring

variable {B} (hB : B.shell < mode_shells)
include hB

/-- **The exact higher orders**, in terms of the hole `d` that comes back from all bounces. -/
theorem exists_higherOrders_eq {swap : ℕ} (hs : s < 2) (kind : swap = 0 ∨ s = 0)
    (small : A.peak 0 + B.peak s < 1) :
    letI α := kickMean (B.kick s) (bar (A.hole 0))
    letI ρ := (B.family s).offGraph (scatter (B.kick s) (bar (A.hole 0)))
    ρ = α • B.op s (bar (A.hole 0)) ∧
    ∃ d, star (A.op 0) (ρ - B.op s d) = d ∧
      α * A.higherOrders B s swap = ⟪(A.family 0).offGraph (A.source B s swap), ρ - B.op s d⟫ := by
  have hu := lifts H.sea (shell_lt H hA) two_pos
  --> hu : Lifts (A.kick 0) (A.peak 0)
  have hv := lifts H.sea (shell_lt H hB) hs
  --> hv : Lifts (B.kick s) (B.peak s)
  have solves {C : ShellDipole} (h : C.shell < mode_shells) :
      𝐏 (star (mulOp (C.kick 0)) (bar (C.hole 0))) = freeHole (C.endpoint 0) := by
    rw [← bar_mulOp (C.isKick 0), ← bar_fermiProj, proj_kick_hole H.sea (shell_lt H h),
      bar_freeHole]
  obtain ⟨d, hd, eq⟩ := exists_green_sub_eq hu.weak hv.weak (hu.conjugate.mul hv small).weak
    (proj_bar_hole H hA) (solves hA)
  --> d : Orbital;  hd : (star (amplitude 1 (A.kick 0))) ((amplitude 1 (B.kick s)) (bar (A.hole 0) - d)) = d
  --> eq : ∀ (S : Orbital) (x : Space), 𝐏 ((star (mulOp (B.kick s))) S) = freeHole x → green (fun z => (starRingEnd ℂ) (A.kick 0 z) * B.kick s z) x (A.endpoint 0) - ⟪S, bar (A.hole 0)⟫ = ⟪S, (amplitude 1 (B.kick s)) (bar (A.hole 0) - d) - d⟫
  rw [scatter, map_sub, offGraph_kick H hB hs (proj_bar_hole H hA)]
  --> ⊢ 0 - (B.family s).offGraph (… • bar (A.hole 0)) = … • (B.op s) (bar (A.hole 0)) ∧ ∃ d, (star (A.op 0)) (0 - (B.family s).offGraph (kickMean (B.kick s) (bar (A.hole 0)) • bar (A.hole 0)) - (B.op s) d) = d ∧ kickMean (B.kick s) (bar (A.hole 0)) * A.higherOrders B s swap = ⟪…, 0 - (B.family s).offGraph (kickMean (B.kick s) (bar (A.hole 0)) • bar (A.hole 0)) - (B.op s) d⟫
  generalize kickMean _ _ = α
  --> α : ℂ
  --> ⊢ 0 - (B.family s).offGraph (α • bar (A.hole 0)) = α • (B.op s) (bar (A.hole 0)) ∧ ∃ d, (star (A.op 0)) (0 - (B.family s).offGraph (α • bar (A.hole 0)) - (B.op s) d) = d ∧ α * A.higherOrders B s swap = ⟪…, 0 - (B.family s).offGraph (α • bar (A.hole 0)) - (B.op s) d⟫
  refine (and_iff_left_of_imp fun e => ⟨α • d, ?_⟩).2
    (by simp [Family.offGraph, proj_bar_hole H hA])
  --> e : 0 - (B.family s).offGraph (α • bar (A.hole 0)) = α • (B.op s) (bar (A.hole 0))
  --> ⊢ (star (A.op 0)) (… - (B.op s) (α • d)) = α • d ∧ α * A.higherOrders B s swap = ⟪…, … - (B.op s) (α • d)⟫
  rw [e, map_smul, ← smul_sub, ← map_sub, map_smul, inner_smul_right, Family.offGraph, ← op,
    op_eq H hA 0, op_eq H hB s, hd]
  --> ⊢ α • d = α • d ∧ α * A.higherOrders B s swap = α * ⟪(1 - 𝐏 - amplitude 1 (A.kick 0)) (A.source B s swap), (amplitude 1 (B.kick s)) (bar (A.hole 0) - d)⟫
  refine ⟨rfl, congrArg _ ((eq _ _ ?_).trans ?_)⟩
  --> ⊢ 𝐏 ((star (mulOp (B.kick s))) (A.source B s swap)) = freeHole (if swap = 0 then A.endpoint 1 else B.endpoint 0)
  · unfold source
    --> ⊢ 𝐏 ((star (mulOp (B.kick s))) (if swap = 0 then (mulOp (B.kick s)) ((mulOp (A.kick 0)) (A.hole 1)) else bar (B.hole 0))) = …
    split_ifs with direct
    --> direct : swap = 0
    --> ⊢ 𝐏 ((star (mulOp (B.kick s))) ((mulOp (B.kick s)) ((mulOp (A.kick 0)) (A.hole 1)))) = freeHole (A.endpoint 1)
    · rw [undo_kick (B.isKick s), proj_kick_hole H.sea (shell_lt H hA)]
    --> direct : ¬swap = 0  ⊢ 𝐏 ((star (mulOp (B.kick s))) (bar (B.hole 0))) = freeHole (B.endpoint 0)
    · rw [kind.resolve_left direct, solves hB]
  --> ⊢ ⟪A.source B s swap, … - d⟫ = ⟪(1 - 𝐏 - amplitude 1 (A.kick 0)) (A.source B s swap), (amplitude 1 (B.kick s)) (bar (A.hole 0) - d)⟫
  · simp only [sub_apply, one_apply_eq_self, inner_sub_left, inner_sub_right, ← inner_proj,
      fermiProj_amplitude, inner_zero_right, sub_zero, ← inner_star_apply (amplitude 1 (A.kick 0)),
      hd]

end LeadingOrder.ShellDipole

end Jellium.Sharp

end

end Jellium.Upper.Sharp.HigherOrder.Scatter

section Jellium.Upper.Sharp.HigherOrder.Role

/-!
# The rows of an entry

We need two scattered waves. The host scatters `K` out of the guest's nearer hole.

* For a direct entry, it also scatters `L` out of the guest's other hole, which the guest has
  kicked.
* For exchange, the guest scatters `L` out of the host's hole.

Each of their coordinates is made of overlaps of functions that move rigidly with the dipoles.

This file identifies the vectors that the checker's rows stand for, as `Entry.lean` lists them. The
mean of a kick over a hole comes from an *echo*, which the folder `LeadingOrder` has already
computed. The main statements are `hears`, `Faces.scattered` and `IsAbout.direct`.
-/

open Finset Numerics Jellium.Math Jellium.Kick Jellium.Dipoles Jellium.Sharp.Sea
  Jellium.Sharp.LeadingOrder Jellium.Sharp.LeadingOrder.ShellDipole
open scoped ComplexConjugate ComplexInnerProductSpace

noncomputable section

namespace Jellium.Sharp.HigherOrder.Call

variable (C : Call) (A B : ShellDipole) {e i s t σ : ℕ} {F : Family}

/-- What the checker knows from echo `i`, if that belongs to the kick `u` and the orbital `h`. -/
structure Hears (i : ℕ) (u : Space → ℂ) (h : Orbital) : Prop where
  /-- `lag` adds 1 minus the mean of the kick to a given number. -/
  disc {z ζ} : Disc z 0 ζ → Disc (C.lag i z) (C.lagSlip i z) (1 - kickMean u h + ζ)
  /-- `felt` bounds the squared norm of the scattered wave. -/
  mass : ‖scatter u h‖ ^ 2 ≤ C.felt i / 2 ^ 58
  mean_le : ‖kickMean u h‖ ≤ 1
  small : ‖h‖ ≤ 1.9 ∧ ‖scatter u h‖ ≤ 1.9

/-- The call is about the kicks that the guest `A` gives to sea `s`, and the host `B` to sea `t`. -/
structure IsAbout (s t : ℕ) : Prop extends C.Faces 0 (B.family t) (A.family s) where
  seas : s < 2 ∧ t < 2

/-- What all bands of row 8 miss of the incoming wave. -/
def tail : ℕ :=
  letI a := C.guest / 2
  (mode_extra C.host a (C.bands incomingNear) + ∑ s ∈ range (mode_beads a),
    mode_tail C.host (C.bands incomingNear) a s (C.bead 0 s) (C.bead 1 s)) / 8 + 1

variable {C A B}

section

variable (H : ShellChecks) (hA : A.shell < mode_shells)
include H hA

/-- The norm of a hole is at least 0.9, so its inverse square has a slope below 3. -/
theorem disc_inverse (e : ℕ) :
    0 < ‖A.hole e‖ ∧
    Disc (node_inverse A.shell 0) (node_inverse A.shell 1) (-1 / ‖A.hole e‖ ^ 2 : ℝ) := by
  obtain ⟨near, norm⟩ := near_hole H.sea (shell_lt H hA) e
  --> near : ‖A.hole e - (A.table (sea_hole_table A.shell 0) + ((-1) ^ e * Complex.I) • A.table (sea_hole_table A.shell 1))‖ ≤ sea_hole_error A.shell
  --> norm : ‖A.table (sea_hole_table A.shell 0) + ((-1) ^ e * Complex.I) • A.table (sea_hole_table A.shell 1)‖ = light_hole_norm A.shell
  obtain ⟨large, small⟩ := H.hole_norm hA
  --> large : 0.9 + sea_hole_error A.shell ≤ light_hole_norm A.shell
  --> small : light_hole_norm A.shell + sea_hole_error A.shell ≤ 1.9
  replace near := norm ▸ (abs_norm_sub_norm_le ..).trans near
  --> near : |‖A.hole e‖ - light_hole_norm A.shell| ≤ sea_hole_error A.shell
  simp only [node_inverse, Nat.reduceEqDiff, ↓reduceIte]
  --> ⊢ 0 < ‖A.hole e‖ ∧ Disc (light_word (-1 / light_hole_norm A.shell ^ 2) 0) (6 + light_slip (3 * sea_hole_error A.shell)) ↑(-1 / ‖A.hole e‖ ^ 2)
  generalize ‖A.hole e‖ = x, light_hole_norm A.shell = y at near large small
  --> x y : ℝ;  near : |x - y| ≤ sea_hole_error A.shell;  large : 0.9 + sea_hole_error A.shell ≤ y
  --> small : y + sea_hole_error A.shell ≤ 1.9
  --> ⊢ 0 < x ∧ Disc (light_word (-1 / y ^ 2) 0) (6 + light_slip (3 * sea_hole_error A.shell)) ↑(-1 / x ^ 2)
  obtain ⟨hx, hy⟩ : 0.9 ≤ x ∧ 0.9 ≤ y := by clear * - near large; grind
  refine ⟨by positivity, (disc_word (z := (-1 / y ^ 2 : ℝ)) ?_).widen ?_⟩
  --> ⊢ ‖↑(-1 / y ^ 2)‖ ≤ 3.9
  · grw [Complex.norm_real, neg_div, norm_neg, Real.norm_of_nonneg (by positivity), ← hy]
    --> ⊢ 1 / 0.9 ^ 2 ≤ 3.9
    norm_num
  --> ⊢ ‖↑(-1 / x ^ 2) - ↑(-1 / y ^ 2)‖ ≤ ↑(light_slip (3 * sea_hole_error A.shell)) / 2 ^ 32
  grw [← le_slip (by linarith), ← near, ← Complex.ofReal_sub, Complex.norm_real,
    show -1 / x ^ 2 - -1 / y ^ 2 = (1 / x + 1 / y) / (x * y) * (x - y) by field]
  --> ⊢ ‖(1 / x + 1 / y) / (x * y) * (x - y)‖ ≤ 3 * |x - y|
  exact norm_mul_le_of_le
    (by grw [Real.norm_of_nonneg (by positivity), ← hx, ← hy, ← hx, ← hy]; norm_num) le_rfl

/-- The echo of a hole also serves for its conjugate, and after any kick. -/
theorem hears {h : Orbital} (shell : C.shell i = A.shell)
    (echo : Disc (C.echo i) (C.slip + 8) (conj (A.echo B s e))) (norm : ‖h‖ = ‖A.hole e‖)
    (same : kickMean (B.kick s) h = kickMean (B.kick s) (A.hole e)) : C.Hears i (B.kick s) h := by
  obtain ⟨le, share⟩ := share_le H.sea (shell_lt H hA) e
  --> le : light_share A.shell ≤ 2 ^ 24;  share : ↑(light_share A.shell) / 2 ^ 24 * ‖A.hole e‖ ^ 2 ≤ 1
  obtain ⟨pos, inverse⟩ := disc_inverse H hA e
  --> pos : 0 < ‖A.hole e‖
  --> inverse : Disc (node_inverse A.shell 0) (node_inverse A.shell 1) ↑(-1 / ‖A.hole e‖ ^ 2)
  have small := norm ▸ norm_hole_le H hA e
  --> small : ‖h‖ ≤ 1.9
  have mass := norm_scatter_sq (B.isKick s) h
  --> mass : ‖scatter (B.kick s) h‖ ^ 2 = ‖h‖ ^ 2 * (1 - ‖kickMean (B.kick s) h‖ ^ 2)
  replace echo := echo.congr (w := (‖A.hole e‖ ^ 2 : ℝ) * (kickMean (B.kick s) h - 1)) <| by
    --> ⊢ (starRingEnd ℂ) (A.echo B s e) = ↑(‖A.hole e‖ ^ 2) * (kickMean (B.kick s) h - 1)
    rw [ShellDipole.echo, ← star_mulOp (B.isKick s).memLp, inner_sub_right, inner_star_apply,
      map_sub, inner_conj_symm, inner_eq_kickMean, same]
    --> ⊢ kickMean (B.kick s) (A.hole e) * ↑‖A.hole e‖ ^ 2 - (starRingEnd ℂ) ⟪A.hole e, A.hole e⟫ = ↑(‖A.hole e‖ ^ 2) * (kickMean (B.kick s) (A.hole e) - 1)
    simp; /-> ⊢ … - ↑‖A.hole e‖ ^ 2 = ↑‖A.hole e‖ ^ 2 * … -/ ring
  --> echo : Disc (C.echo i) (C.slip + 8) (↑(‖A.hole e‖ ^ 2) * (kickMean (B.kick s) h - 1))
  simp only [← norm, ← shell] at le share pos inverse echo
  --> le : light_share (C.shell i) ≤ 2 ^ 24;  share : ↑(light_share (C.shell i)) / 2 ^ 24 * ‖h‖ ^ 2 ≤ 1
  --> pos : 0 < ‖h‖
  --> inverse : Disc (node_inverse (C.shell i) 0) (node_inverse (C.shell i) 1) ↑(-1 / ‖h‖ ^ 2)
  --> echo : Disc (C.echo i) (C.slip + 8) (↑(‖h‖ ^ 2) * (kickMean (B.kick s) h - 1))
  refine ⟨fun disc => (echo.mul inverse disc).congr ?_,
    (echo.le_loss le ?_).trans_eq (by push_cast [felt]; ring), le_of_sq_le_sq ?_ zero_le_one, small,
    (le_of_sq_le_sq (by grw [mass, ← sq_nonneg ‖kickMean ..‖]; simp) pos.le).trans small⟩
  --> ζ✝ : ℂ;  disc : Disc z✝ 0 ζ✝
  --> ⊢ ↑(‖h‖ ^ 2) * (kickMean (B.kick s) h - 1) * ↑(-1 / ‖h‖ ^ 2) + ζ✝ = 1 - kickMean (B.kick s) h + ζ✝
  · push_cast; /-> ⊢ ↑‖h‖ ^ 2 * (kickMean (B.kick s) h - 1) * (-1 / ↑‖h‖ ^ 2) + ζ✝ = 1 - kickMean (B.kick s) h + ζ✝ -/ field [Complex.ofReal_ne_zero.2 pos.ne']
  --> ⊢ ‖scatter (B.kick s) h‖ ^ 2 ≤ LeadingOrder.scattered (↑(light_share (C.shell i)) / 2 ^ 24) (↑(‖h‖ ^ 2) * (kickMean (B.kick s) h - 1))
  · grw [LeadingOrder.scattered, (le_div_iff₀ (by positivity)).2 share, mass]
    --> ⊢ ‖h‖ ^ 2 * (1 - ‖kickMean (B.kick s) h‖ ^ 2) ≤ -2 * ….re - 1 / ‖h‖ ^ 2 * ‖↑(‖h‖ ^ 2) * (kickMean (B.kick s) h - 1)‖ ^ 2
    simp [Complex.sq_norm, Complex.normSq_apply, -Complex.ofReal_pow, -Complex.norm_mul, -norm_mul]
    --> ⊢ ‖h‖ ^ 2 * (1 - ((kickMean (B.kick s) h).re * (kickMean (B.kick s) h).re + (kickMean (B.kick s) h).im * (kickMean (B.kick s) h).im)) ≤ -(2 * (‖h‖ ^ 2 * ((kickMean (B.kick s) h).re - 1))) - (‖h‖ ^ 2)⁻¹ * (‖h‖ ^ 2 * ((kickMean (B.kick s) h).re - 1) * (‖h‖ ^ 2 * ((kickMean (B.kick s) h).re - 1)) + ‖h‖ ^ 2 * (kickMean (B.kick s) h).im * (‖h‖ ^ 2 * (kickMean (B.kick s) h).im))
    exact le_of_eq (by field)
  --> ⊢ ‖kickMean (B.kick s) h‖ ^ 2 ≤ 1 ^ 2
  · linarith [nonneg_of_mul_nonneg_right (mass ▸ sq_nonneg _) (pow_pos pos 2)]

end

theorem Faces.shell_lt (h : C.Faces σ (A.family s) F) : A.shell < mode_shells := by
  linarith [show 2 * A.shell + s < 2 * mode_shells from h.valid.lt]

theorem Faces.inner_particle {G : Family} (h : C.Faces σ F G) (v : Orbital) :
    ⟪F.mode i, v - 𝐏 v⟫ = ⟪F.mode i, v⟫ := by
  rw [inner_sub_right, inner_proj, h.valid.particle, inner_zero_left, sub_zero]

theorem norm_particle_le (v : Orbital) : ‖v - 𝐏 v‖ ≤ ‖v‖ :=
  le_of_sq_le_sq (norm_sq_split v ▸ le_add_of_nonneg_left (sq_nonneg _)) (norm_nonneg _)

/-- Identifies the lists of a row. -/
local macro "codes" : tactic => `(tactic| simp +decide [node_sheet, node_role, node_sender, *])

/-- The rows for the wave that `B` scatters out of the upper hole of `A`, and for that hole. For
exchange, the guest and the host may change places. -/
theorem Faces.scattered (h : C.Faces σ (B.family t) (A.family 0)) (ht : t < 2)
    (kind : σ = 0 ∨ σ = 1 ∧ C.kind = 1) (hears : C.Hears σ (B.kick t) (bar (A.hole 0))) :
    letI F := B.family t; letI K := scatter (B.kick t) (bar (A.hole 0))
    C.Holds (3 * σ) F (F.bare K) ∧ C.Holds (1 + σ) (A.family 0) (K - 𝐏 K) ∧
    C.Holds (8 + σ) F (F.bare (bar (A.hole 0))) := by
  have hole := proj_bar_hole h.valid.checks h.symm.shell_lt
  --> hole : 𝐏 (bar (A.hole 0)) = bar (A.hole 0)
  have small := hears.small.imp (h.valid.norm_bare_le _).trans (h.valid.norm_bare_le _).trans
  --> small : ‖(B.family t).bare (bar (A.hole 0))‖ ≤ 1.9 ∧ ‖(B.family t).bare (scatter (B.kick t) (bar (A.hole 0)))‖ ≤ 1.9
  have bare (v i hi) := h.valid.inner_list (i := i) v hi two_pos
  --> bare : ∀ (v : Orbital), ∀ i < 2 * mode_count (B.family t).number, ⟪(B.family t).list 0 i, v⟫ = ⟪(B.family t).mode i, ((B.family t).receivingOp 0) v⟫
  simp only [Family.receivingOp, ite_true] at bare
  -- The wave is `(v - 1) h + (1 - α) h`. Each of its two terms has a row of overlaps.
  --> bare : ∀ (v : Orbital), ∀ i < 2 * mode_count (2 * B.shell + t), ⟪(B.family t).list 0 i, v⟫ = ⟪(B.family t).mode i, (B.family t).bare v⟫
  have incoming := h.gathers (h.runs.row (8 + σ)) 0 7 (by cases kind <;> codes)
    (small.1.trans (by norm_num)) fun i hi => by simp only [bare _ i hi, A.lists 0]
  --> incoming : C.Gathers (8 + σ) (B.family t) ((B.family t).bare (bar (A.hole 0)))
  have added := h.gathers (h.runs.row (3 * σ)) 3 7 (by cases kind <;> codes)
    (v := (B.family t).bare (mulOp (B.kick t) (bar (A.hole 0)) - bar (A.hole 0)))
    (by grw [h.valid.norm_bare_le, norm_sub_le, norm_kick (B.isKick t), hears.small.1]; /-> ⊢ 1.9 + 1.9 ≤ 3.9 -/ norm_num)
    fun i hi => by simp only [← bare _ i hi, A.lists 0, B.lists t, inner_sub_left, inner_sub_right,
      ← inner_proj, hole, ← inner_star_apply (star _), star_star]
  --> added : C.Gathers (3 * σ) (B.family t) ((B.family t).bare ((mulOp (B.kick t)) (bar (A.hole 0)) - bar (A.hole 0)))
  have : C.kind ≤ 2 := min_le_right ..
  refine ⟨added.mixes incoming (by omega) (hears.disc .zero) small fun i => ?_,
    (h.symm.gathers (h.runs.row (1 + σ)) 4 6 (by cases kind <;> codes)
      (by grw [norm_particle_le, hears.small.2]; norm_num) fun i _ => ?_).holds, incoming.holds⟩
  --> i : ℕ
  --> ⊢ ⟪(B.family t).mode i, (B.family t).bare …⟫ = (1 - kickMean (B.kick t) (bar (A.hole 0)) + 0) * ⟪(B.family t).mode i, (B.family t).bare (bar (A.hole 0))⟫ + ⟪(B.family t).mode i, (B.family t).bare ((mulOp (B.kick t)) (bar (A.hole 0)) - bar (A.hole 0))⟫
  · simp only [scatter, map_sub, map_smul, inner_sub_right, inner_smul_right]; /-> ⊢ ⟪(B.family t).mode i, (B.family t).bare ((mulOp (B.kick t)) (bar (A.hole 0)))⟫ - … * … = (1 - kickMean (B.kick t) (bar (A.hole 0)) + 0) * ⟪(B.family t).mode i, (B.family t).bare (bar (A.hole 0))⟫ + (⟪(B.family t).mode i, (B.family t).bare ((mulOp (B.kick t)) (bar (A.hole 0)))⟫ - ⟪(B.family t).mode i, (B.family t).bare (bar (A.hole 0))⟫) -/ ring
  --> i : ℕ;  x✝ : i < 2 * mode_count (A.family 0).number
  --> ⊢ ⟪(A.family 0).list 4 i, (B.family t).list 6 0⟫ = ⟪(A.family 0).mode i, scatter (B.kick t) (bar (A.hole 0)) - …⟫
  · rw [h.symm.inner_particle]
    --> ⊢ ⟪(A.family 0).list 4 i, (B.family t).list 6 0⟫ = ⟪(A.family 0).mode i, scatter (B.kick t) (bar (A.hole 0))⟫
    simp [A.lists 0, B.lists t, inner_localOp_swap, localOp_kickVec (B.isKick t), hole, scatter,
      inner_eq_zero_symm.1 (inner_hole_particle hole (h.symm.valid.particle i))]

namespace IsAbout

theorem numbers_eq (h : C.IsAbout A B s t) : C.host = 2 * B.shell + t ∧ C.guest = 2 * A.shell + s :=
  h.numbers

theorem facts (h : C.IsAbout A B s t) :
    ShellChecks ∧
    A.shell < mode_shells ∧ B.shell < mode_shells ∧ (s < 2 ∧ t < 2) ∧ A.peak s + B.peak t < 1 :=
  ⟨h.valid.checks, h.symm.shell_lt, h.shell_lt, h.seas,
    by simpa only [h.numbers_eq] using h.runs.peaks⟩

variable (h : C.IsAbout A B 0 t)
include h

/-- The places of the guest's beads give its tail in the modes of the host. -/
theorem le_tail :
    ‖(B.family t).past (C.bands incomingNear) (B.op t (bar (A.hole 0)))‖ ≤ C.tail / 2 ^ 29 := by
  obtain ⟨H, hA, -⟩ := h.facts
  --> H : ShellChecks;  hA : A.shell < mode_shells
  have found (s hs) :=
    h.runs.checks.space (h.runs.near_moved h.sees.1 (hasDepths_onAxis (H.height_le hA s hs)))
  have shell : C.guest / 2 = A.shell := by simp [h.numbers_eq]
  have tails := (H.hasModes h.valid.lt).tail _ (h.has incomingNear).bands_le _ hA
    (A.motion.trans B.motion.symm) (C.bead 0) (C.bead 1) fun s hs =>
      ⟨(h.runs.checks.upper ..).1, _,
        le_trans (by norm_num [polar, bead, shell, node_bead, node_angle]; /-> s : ℕ;  hs : s < mode_beads A.shell  ⊢ (long) -/ rfl)
          ((found s hs).trans (by norm_num))⟩
  --> tails : ‖(projBeyond (Classical.epsilon (HasModes (B.family t).number)) (2 * mode_cut (C.bands 8))) ((familyOp (B.family t).number) ((transport (AffineIsometryEquiv.trans A.motion (AffineIsometryEquiv.symm B.motion))) (bar (Sea.hole A.shell 1))))‖ ≤ ↑(mode_extra (B.family t).number A.shell (C.bands 8) + ∑ s ∈ range (mode_beads A.shell), mode_tail (B.family t).number (C.bands 8) A.shell s (C.bead 0 s) (C.bead 1 s)) / 2 ^ 32
  have moved : bar (A.hole 0) =
      transport B.motion (transport (A.motion.trans B.motion.symm) (bar (Sea.hole A.shell 1))) := by
    rw [transport_change, ShellDipole.hole, LeadingOrder.bar_transport, pow_zero]
  grw [moved, (B.family t).isTransported _, (B.family t).past_transport, norm_transport, tails,
    le_div_add_one (mode_extra .. + _) 8]
  --> ⊢ ↑8 * (↑((mode_extra (B.family t).number A.shell (C.bands 8) + ∑ s ∈ range (mode_beads A.shell), mode_tail (B.family t).number (C.bands 8) A.shell s (C.bead 0 s) (C.bead 1 s)) / 8) + 1) / 2 ^ 32 ≤ ↑C.tail / 2 ^ 29
  rw [tail, shell]
  --> ⊢ … ≤ ↑((mode_extra C.host A.shell (C.bands 8) + ∑ s ∈ range (mode_beads A.shell), mode_tail C.host (C.bands 8) A.shell s (C.bead 0 s) (C.bead 1 s)) / 8 + 1) / 2 ^ 29
  push_cast [h.numbers_eq]
  --> ⊢ 8 * (↑((mode_extra (2 * B.shell + t) A.shell (C.bands 8) + ∑ x ∈ range (mode_beads A.shell), mode_tail (2 * B.shell + t) (C.bands 8) A.shell x (C.bead 0 x) (C.bead 1 x)) / 8) + 1) / 2 ^ 32 ≤ (↑((mode_extra (2 * B.shell + t) A.shell (C.bands 8) + ∑ x ∈ range (mode_beads A.shell), mode_tail (2 * B.shell + t) (C.bands 8) A.shell x (C.bead 0 x) (C.bead 1 x)) / 8) + 1) / 2 ^ 29
  linarith

/-- The rows for the other wave of a direct entry. -/
theorem direct (kind : C.kind = 0) (hears : C.Hears 1 (B.kick t) (mulOp (A.kick 0) (A.hole 1))) :
    letI L := scatter (B.kick t) (mulOp (A.kick 0) (A.hole 1))
    C.Holds rowFarHost (B.family t) (L - 𝐏 L) ∧
    C.Holds rowFarGuest (A.family 0) ((A.family 0).bare L) := by
  obtain ⟨H, hA, -, seas, -⟩ := h.facts
  --> H : ShellChecks;  hA : A.shell < mode_shells;  seas : 0 < 2 ∧ t < 2
  have incoming := h.gathers (h.runs.row 9) 1 8 (by codes) (hears.small.1.trans (by norm_num))
    fun i hi => by simp [h.valid.inner_list _ hi one_lt_two, A.lists 0, Family.receivingOp]
  --> incoming : C.Gathers 9 (B.family t) ((mulOp (A.kick 0)) (A.hole 1))
  have added := h.gathers (h.runs.row 2) 2 8 (by codes)
    (v := mulOp (B.kick t) (mulOp (A.kick 0) (A.hole 1)) - mulOp (A.kick 0) (A.hole 1))
    (by grw [norm_sub_le, norm_kick (B.isKick t), hears.small.1]; norm_num) fun i _ => by
      --> i : ℕ;  x✝ : i < 2 * mode_count (B.family t).number
      --> ⊢ ⟪(B.family t).list 2 i, (A.family 0).list 8 0⟫ = ⟪(B.family t).mode i, (mulOp (B.kick t)) ((mulOp (A.kick 0)) (A.hole 1)) - (mulOp (A.kick 0)) (A.hole 1)⟫
      simp only [A.lists 0, B.lists t, inner_sub_left, inner_sub_right, ← inner_star_apply (star _),
        star_star]
  --> added : C.Gathers 2 (B.family t) ((mulOp (B.kick t)) ((mulOp (A.kick 0)) (A.hole 1)) - (mulOp (A.kick 0)) (A.hole 1))
  refine ⟨added.mixes (j := 1) incoming (by omega) (hears.disc .zero)
      (hears.small.imp_right (norm_particle_le _).trans) fun i => ?_,
    (h.symm.gathers (h.runs.row 3) 5 6 (by codes)
      (by grw [h.symm.valid.norm_bare_le, hears.small.2]; norm_num) fun i hi => ?_).holds⟩
  --> i : ℕ
  --> ⊢ ⟪(B.family t).mode i, … - …⟫ = (1 - kickMean (B.kick t) ((mulOp (A.kick 0)) (A.hole 1)) + 0) * ⟪(B.family t).mode i, (mulOp (A.kick 0)) (A.hole 1)⟫ + ⟪(B.family t).mode i, (mulOp (B.kick t)) ((mulOp (A.kick 0)) (A.hole 1)) - (mulOp (A.kick 0)) (A.hole 1)⟫
  · rw [h.inner_particle, scatter, inner_sub_right, inner_sub_right, inner_smul_right]; /-> ⊢ ⟪(B.family t).mode i, …⟫ - kickMean (B.kick t) ((mulOp (A.kick 0)) (A.hole 1)) * ⟪(B.family t).mode i, (mulOp (A.kick 0)) (A.hole 1)⟫ = (1 - kickMean (B.kick t) ((mulOp (A.kick 0)) (A.hole 1)) + 0) * ⟪(B.family t).mode i, (mulOp (A.kick 0)) (A.hole 1)⟫ + (⟪(B.family t).mode i, (mulOp (B.kick t)) ((mulOp (A.kick 0)) (A.hole 1))⟫ - ⟪(B.family t).mode i, (mulOp (A.kick 0)) (A.hole 1)⟫) -/ ring
  --> i : ℕ;  hi : i < 2 * mode_count (A.family 0).number
  --> ⊢ ⟪(A.family 0).list 5 i, (B.family t).list 6 0⟫ = ⟪(A.family 0).mode i, (A.family 0).bare …⟫
  · simp only [B.lists t, inner_feed B H hA, h.symm.valid.inner_list _ hi two_pos,
      Family.receivingOp, ite_true]

end IsAbout

end Jellium.Sharp.HigherOrder.Call

end

end Jellium.Upper.Sharp.HigherOrder.Role

section Jellium.Upper.Sharp.HigherOrder.Entry

/-!
# The higher orders of an entry

Let `A` and `B` be the amplitudes of the guest and the host, and let `E` and `l` be the particles in
the scattered waves `K` and `L`. Up to a factor, the higher orders are `⟪l - A L, E - B K - B d⟫`,
where the hole `d` comes back from all bounces. We compute six products, and bound the rest by four
norms.

The product of two *rows* of coordinates is `C.product k l`. The rows stand for these vectors, apart
from the modes' strengths, where `y` is the guest's conjugate upper hole:
* in the host's modes, `B K` (0), `l` (2), `B A* E` (4), `A L` (6) and `B y` (8);
* in the guest's modes, `E` (1), `A L` (3), `A B* l` (5) and `B K` (7).

The definitions repeat the end of `node_call` in `Jobs.py`. Norms have the unit `2⁻²⁹`, and their
products `2⁻⁵⁸`. The main statement is `IsAbout.answers_entry`.
-/

open Finset Numerics Jellium.Math Jellium.Kick Jellium.Dipoles Jellium.Sharp.Sea
  Jellium.Sharp.LeadingOrder Jellium.Sharp.LeadingOrder.ShellDipole
open scoped ComplexConjugate ComplexInnerProductSpace

noncomputable section

namespace Jellium.Sharp.HigherOrder.Call

variable (C : Call)

/-- The number of modes in the smaller products that we add. -/
def plus : ℕ :=
  mode_cut (C.common rowFarGuest rowNearGuest) + mode_cut (C.common relayFarGuest rowNearGuest)

/-- The number of modes in the smaller products that we subtract. -/
def minus : ℕ := mode_cut (C.common rowFarGuest relayNearGuest) +
  mode_cut (C.common relayFarGuest relayNearGuest) + mode_cut (C.common relayFarHost relayNearHost)

/-- The real (0) or imaginary (1) lane of the sum of the five smaller products. -/
def entryLane (part : ℕ) : ℕ :=
  let total k l := C.total l (C.common k l) (C.crossed C.coordinate k l part)
  synth_round
    (total rowFarGuest rowNearGuest + total relayFarGuest rowNearGuest + 0x20000000000000 * C.minus)
    (0x20000000000000 * C.plus + (total rowFarGuest relayNearGuest +
      total relayFarGuest relayNearGuest + total relayFarHost relayNearHost)) 0x40000

/-- The sum of the five smaller products, without rounding. -/
def others : ℂ :=
  C.product rowFarGuest rowNearGuest + C.product relayFarGuest rowNearGuest -
    (C.product rowFarGuest relayNearGuest + C.product relayFarGuest relayNearGuest +
      C.product relayFarHost relayNearHost)

/-- The error of the two largest products. -/
def mainFault : ℕ :=
  C.keen 1 incomingNear + C.against incomingNear rowFarHost + C.slack rowFarGuest rowNearGuest +
    C.shared 1 * node_hypot (C.cutOff incomingNear (C.bands rowFarHost) C.tail)
      (C.rest rowNearGuest (C.bands rowFarGuest))

/-- A bound on the norm of `B d`, from a geometric series. -/
def bounce : ℕ :=
  (C.size relayNearHost + node_damp (node_ceiling C.host 0) (C.size relayNearGuest)) * 0x100000 /
    (0x100000 - node_damp (node_ceiling C.guest 0) (node_ceiling C.host 0)) + 1

/-- All errors but the last roundings. -/
def entryRadius : ℕ :=
  C.mainFault + C.singleFault relayNearHost + C.singleFault relayFarHost +
    C.doubleFault relayFarGuest relayNearGuest + C.doubleFault relayFarHost relayNearHost +
    C.size relayFarHost * C.size relayNearGuest +
    (C.size relayFarGuest + node_damp (node_ceiling C.guest 0) (C.size relayFarHost)) * C.bounce

/-- The factor that comes with `L`. -/
def factor : ℕ := if C.kind = 0 then light_one else light_conj (C.lag 1 light_minus_one)

/-- The error of `factor`. -/
def factorSlip : ℕ := if C.kind = 0 then 0 else C.lagSlip 1 light_minus_one + 8

/-- The answer for an entry. -/
def entryPatch : ℕ :=
  let others := light_pack (C.entryLane 0) (C.entryLane 1)
  let a := C.lag 0 light_minus_one
  let slip := C.lagSlip 0 light_minus_one
  let x := light_mul a (C.innerWord rowFarHost incomingNear) others
  let y := light_mul a C.factor light_zero
  if light_guard others 0 = 0 ∧ C.Fits then
    node_quotient C.e x (light_mul_slip x a slip (C.innerWord rowFarHost incomingNear) 0
        (C.entryRadius / 0x4000000 + (C.plus + C.minus) / 16 + 40))
      y (light_mul_slip y a slip C.factor C.factorSlip 0)
  else 0

/-- Unless the call gives up and returns 0, its patch contains `z`. If `C.e` is 0, it contains the
conjugate instead. -/
def Answers (z : ℂ) : Prop := 0 < C.entryPatch → Patch C.entryPatch (if C.e = 0 then conj z else z)

variable {C} {A B : ShellDipole} {G H : Family} {t : ℕ} {K L D E l y d : Orbital} {α c m z : ℂ}

namespace Faces

variable (h : C.Faces 0 H G)
include h

/-- The last roundings, and the division by the factors `α` and `c` of the two waves. The largest
product stands for `m`. -/
theorem answers (first : Disc (C.lag 0 light_minus_one) (C.lagSlip 0 light_minus_one) (-α))
    (second : Disc C.factor C.factorSlip c) (small : ‖α‖ ≤ 1 ∧ ‖m‖ ≤ 3.9)
    (near : C.Fits → ‖m - C.product rowFarHost incomingNear‖ + ‖α * m - c * (α * z) - C.others‖ ≤
      C.entryRadius / 2 ^ 58) : C.Answers z := by
  have lanes (p) :
      Clips (C.entryLane p) (reIm p C.others) (1030 * (C.plus + C.minus : ℕ) / 2 ^ 18 + 0.5) := by
    have total (k) {l F} (row : C.Has l F) : Total _ _ (reIm p (C.product k l)) _ :=
      row.total_spec (term := C.crossed C.coordinate k l p) (min_le_right ..) fun _ _ _ => by
        --> k l : ℕ;  F : Family;  row : C.Has l F;  x✝ : x✝² + 2 * x✝¹ < 2 * mode_cut (C.common k l)
        --> ⊢ Total 1 (C.crossed C.coordinate k l p x✝² x✝¹) ((reIm p) ((starRingEnd ℂ) (C.plain k (x✝² + 2 * x✝¹)) * C.plain l (x✝² + 2 * x✝¹)))
        simp only [crossed, add_assoc]; /-> ⊢ Total 1 (node_cross p (C.coordinate (2 * C.place k + (x✝² + 2 * x✝¹))) (C.coordinate (2 * C.place l + (x✝² + 2 * x✝¹)))) … -/ exact total_cross ..
    --> total : ∀ (k : ℕ) {l : ℕ} {F : Family}, C.Has l F → Total (2 * mode_cut (C.common k l)) (C.total l (C.common k l) (C.crossed C.coordinate k l p)) ((reIm p) (C.product k l)) 515
    have clips : Clips (C.entryLane p) _ _ := ((total rowFarGuest (h.symm.has rowNearGuest)).add
      (total relayFarGuest (h.symm.has rowNearGuest))).clips
      (((total rowFarGuest (h.symm.has relayNearGuest)).add
        (total relayFarGuest (h.symm.has relayNearGuest))).add
        (total relayFarHost (h.has relayNearHost))) (by simp)
      (by rw [minus]; ring) (by rw [plus]; ring)
    --> clips : Clips (C.entryLane p) (2 ^ 18 / ↑262144 * ((reIm p) (C.product 3 1) + (reIm p) (C.product 5 1) - ((reIm p) (C.product 3 7) + (reIm p) (C.product 5 7) + (reIm p) (C.product 6 4)))) (515 * (↑(2 * mode_cut (C.common 3 1) + 2 * mode_cut (C.common 5 1)) + ↑(2 * mode_cut (C.common 3 7) + 2 * mode_cut (C.common 5 7) + 2 * mode_cut (C.common 6 4))) / ↑262144 + 0.5)
    refine (congrArg₂ _ ?_ ?_).mp clips <;>
      push_cast [others, plus, minus, map_add, map_sub] <;> ring
  refine iteInduction (motive := fun p => 0 < p → Patch p _) (fun ⟨guard, fits⟩ => patch_quotient
    ((first.mul (.self _) ((rounds_pack (lanes 0) (lanes 1)).disc guard
      (w := α * m - c * (α * z) - α * (m - centre (C.innerWord rowFarHost incomingNear))) ?_)).congr
      (by ring))
    (first.mul second .zero) _) (by simp)
  --> x✝ : light_guard (light_pack (C.entryLane 0) (C.entryLane 1)) 0 = 0 ∧ C.Fits
  --> guard : light_guard (light_pack (C.entryLane 0) (C.entryLane 1)) 0 = 0;  fits : C.Fits
  --> ⊢ ‖α * m - c * (α * z) - α * (m - centre (C.innerWord 2 8)) - C.others‖ + 1.42 * (1030 * ↑(C.plus + C.minus) / 2 ^ 18 + 0.5) / 2 ^ 29 ≤ ↑(C.entryRadius / 67108864 + (C.plus + C.minus) / 16 + 40) / 2 ^ 32
  grw [sub_right_comm _ _ C.others, norm_sub_le, norm_mul, small.1,
    (h.has rowFarHost).rounds_inner (h.has incomingNear) (by simp) (.inr small.2),
    le_div_add_one (C.plus + C.minus) 16]
  --> ⊢ ‖α * m - c * (α * z) - C.others‖ + 1 * (‖m - C.product 2 8‖ + 4 / 2 ^ 29) + 1.42 * (1030 * (↑16 * (↑((C.plus + C.minus) / 16) + 1)) / 2 ^ 18 + 0.5) / 2 ^ 29 ≤ …
  have radius := le_div_add_one C.entryRadius 0x4000000
  --> radius : ↑C.entryRadius ≤ ↑67108864 * (↑(C.entryRadius / 67108864) + 1)
  push_cast at radius ⊢
  --> radius : ↑C.entryRadius ≤ 67108864 * (↑(C.entryRadius / 67108864) + 1)
  --> ⊢ … + 1.42 * (1030 * (16 * (↑((C.plus + C.minus) / 16) + 1)) / 2 ^ 18 + 0.5) / 2 ^ 29 ≤ (↑(C.entryRadius / 67108864) + ↑((C.plus + C.minus) / 16) + 40) / 2 ^ 32
  linarith [near fits, ((C.plus + C.minus) / 16).cast_nonneg (α := ℝ)]

/-- **All further bounces.** The sizes of the rows 4 to 7 bound what the computed products leave
out. -/
theorem le_bounces (hd : star G.op (E + y - H.op d) = d)
    (hE : ‖H.op (star G.op E)‖ ≤ C.size relayNearHost / 2 ^ 29)
    (hD : ‖H.damp D‖ ≤ C.size relayFarHost / 2 ^ 29)
    (hL : ‖G.op (star H.op L)‖ ≤ C.size relayFarGuest / 2 ^ 29)
    (hy : ‖G.damp y‖ ≤ C.size relayNearGuest / 2 ^ 29) :
    ‖⟪L - D, E + y - H.op d⟫ - (⟪L - D, E + y - H.op (star G.op E)⟫ - ⟪G.op (star H.op L), y⟫)‖ ≤
      (C.size relayFarHost * C.size relayNearGuest +
        (C.size relayFarGuest + node_damp (node_ceiling C.guest 0) (C.size relayFarHost)) *
          C.bounce : ℕ) / 2 ^ 58 := by
  obtain ⟨host, guest⟩ : C.host = _ ∧ C.guest = _ := h.numbers
  --> host : C.host = H.number;  guest : C.guest = G.number
  replace hD := (h.valid.norm_star_op_le D).trans hD
  --> hD : ‖(star H.op) D‖ ≤ ↑(C.size 6) / 2 ^ 29
  replace hy := (h.symm.valid.norm_star_op_le y).trans hy
  --> hy : ‖(star G.op) y‖ ≤ ↑(C.size 7) / 2 ^ 29
  obtain ⟨x, hx⟩ : ∃ x, H.op d = x := ⟨_, rfl⟩
  rw [hx] at hd ⊢
  --> hd : (star G.op) (E + y - x) = d  ⊢ ‖⟪L - D, E + y - x⟫ - …‖ ≤ …
  rw [← hd, map_sub, map_sub, map_add, map_add] at hx
  -- Each round trip damps the particle `x`, so the bounces form a geometric series.
  --> hx : H.op ((star G.op) E) + H.op ((star G.op) y) - H.op ((star G.op) x) = x
  have bounce : ‖x‖ ≤ C.bounce / 2 ^ 29 := by
    have weak : node_damp (node_ceiling C.guest 0) (node_ceiling C.host 0) < _ := h.runs.weak
    --> weak : node_damp (node_ceiling C.guest 0) (node_ceiling C.host 0) < 1048576
    have trip : ‖H.op (star G.op x)‖ ≤
        node_damp (node_ceiling C.guest 0) (node_ceiling C.host 0) / 2 ^ 20 * ‖x‖ := by
      grw [h.valid.norm_op_le, h.symm.valid.norm_star_op_le, h.symm.valid.norm_damp_le, ← guest,
        ← host, mul_left_comm, ← mul_assoc, le_damp _ le_rfl]
    have le := norm_sub_le_of_le
      (norm_add_le_of_le hE ((h.valid.norm_op_le _).trans (le_damp _ hy))) trip
    --> le : ‖H.op ((star G.op) E) + H.op ((star G.op) y) - H.op ((star G.op) x)‖ ≤ ↑(C.size 4) / 2 ^ 29 + ↑(node_damp (node_ceiling H.number 0) (C.size 7)) / 2 ^ 29 + ↑(node_damp (node_ceiling C.guest 0) (node_ceiling C.host 0)) / 2 ^ 20 * ‖x‖
    have up := le_div_add_one
      ((C.size relayNearHost + node_damp (node_ceiling C.host 0) (C.size relayNearGuest)) *
        0x100000) _
      (Nat.sub_pos_of_lt weak)
    --> up : ↑((C.size 4 + node_damp (node_ceiling C.host 0) (C.size 7)) * 1048576) ≤ ↑(1048576 - node_damp (node_ceiling C.guest 0) (node_ceiling C.host 0)) * (↑((C.size 4 + node_damp (node_ceiling C.host 0) (C.size 7)) * 1048576 / (1048576 - node_damp (node_ceiling C.guest 0) (node_ceiling C.host 0))) + 1)
    rw [hx, ← host] at le
    --> le : ‖x‖ ≤ ↑(C.size 4) / 2 ^ 29 + ↑(node_damp (node_ceiling C.host 0) (C.size 7)) / 2 ^ 29 + …
    refine le_of_mul_le_mul_left ?_ (Nat.cast_pos.2 (Nat.sub_pos_of_lt weak))
    --> ⊢ ↑(1048576 - node_damp (node_ceiling C.guest 0) (node_ceiling C.host 0)) * ‖x‖ ≤ ↑(1048576 - node_damp (node_ceiling C.guest 0) (node_ceiling C.host 0)) * (↑C.bounce / 2 ^ 29)
    push_cast [bounce, Nat.cast_sub weak.le] at up ⊢
    --> up : (↑(C.size 4) + ↑(node_damp (node_ceiling C.host 0) (C.size 7))) * 1048576 ≤ (1048576 - ↑(node_damp (node_ceiling C.guest 0) (node_ceiling C.host 0))) * …
    --> ⊢ (1048576 - ↑(node_damp (node_ceiling C.guest 0) (node_ceiling C.host 0))) * ‖x‖ ≤ (1048576 - ↑(node_damp (node_ceiling C.guest 0) (node_ceiling C.host 0))) * ((↑((C.size 4 + node_damp (node_ceiling C.host 0) (C.size 7)) * 1048576 / …) + 1) / 2 ^ 29)
    linarith
  calc _ = ‖⟪star H.op D, star G.op y⟫ + ⟪G.op (star H.op L) - G.op (star H.op D), x⟫‖ := ?_
    _ ≤ _ := ?_
  --> ⊢ … = ‖⟪(star H.op) D, (star G.op) y⟫ + ⟪G.op ((star H.op) L) - G.op ((star H.op) D), x⟫‖
  · conv_lhs => rw [← hx]
    --> ⊢ ‖⟪L - D, E + y - (H.op ((star G.op) E) + H.op ((star G.op) y) - H.op ((star G.op) x))⟫ - …‖ = …
    simp only [inner_sub_left, inner_sub_right, inner_add_right, ← inner_star_apply G.op,
      ← inner_star_apply (star H.op), star_star]
    exact congrArg _ (by ring)
  --> ⊢ ‖⟪(star H.op) D, (star G.op) y⟫ + ⟪G.op ((star H.op) L) - G.op ((star H.op) D), x⟫‖ ≤ …
  · grw [norm_add_le, norm_inner_le_norm, norm_inner_le_norm, norm_sub_le,
      h.symm.valid.norm_op_le (star H.op D), ← guest]
    --> ⊢ ‖(star H.op) D‖ * ‖(star G.op) y‖ + (‖G.op ((star H.op) L)‖ + ↑(node_ceiling C.guest 0) / 2 ^ 20 * ‖(star H.op) D‖) * ‖x‖ ≤ …
    exact add_le_units (mul_le_units hD hy) (mul_le_units (add_le_units hL (le_damp _ hD)) bounce)

/-- **The radius of an entry**, from the rows of the two scattered waves and of the hole `y`. -/
theorem le_entryRadius (fits : C.Fits) (hd : star G.op (E - H.op K - H.op d) = d)
    (near : C.Holds rowNearHost H (H.bare K) ∧ C.Holds rowNearGuest G E ∧
      C.Holds incomingNear H (H.bare y))
    (far : C.Holds rowFarHost H l ∧ C.Holds rowFarGuest G (G.bare L))
    (masses : ‖H.bare K‖ ^ 2 + ‖E‖ ^ 2 ≤ C.felt 0 / 2 ^ 58 ∧
      ‖G.bare L‖ ^ 2 + ‖l‖ ^ 2 ≤ C.felt 1 / 2 ^ 58)
    (tail : ‖H.past (C.bands incomingNear) (H.op y)‖ ≤ C.tail / 2 ^ 29) :
    ‖⟪l, H.op y⟫ - C.product rowFarHost incomingNear‖ +
        ‖⟪l, E - H.op K⟫ - ⟪l - G.op L, E - H.op K - H.op d⟫ - C.others‖ ≤
      C.entryRadius / 2 ^ 58 := by
  obtain ⟨U, V⟩ := And.intro h.symm.valid h.valid
  --> U : G.Valid;  V : H.Valid
  obtain ⟨inside, outside, incoming⟩ := near
  --> inside : C.Holds 0 H (H.bare K);  outside : C.Holds 1 G E;  incoming : C.Holds 8 H (H.bare y)
  obtain ⟨zero, one, -⟩ := inside.shares outside masses.1
  --> zero : C.Knows 0 H (H.bare K);  one : C.Knows 1 G E
  obtain ⟨two, three, both⟩ := far.1.shares far.2 ((add_comm ..).trans_le masses.2)
  --> two : C.Knows 2 H l;  three : C.Knows 3 G (G.bare L)
  --> both : √(C.gap 2 H l ^ 2 + C.gap 3 G (G.bare L) ^ 2) ≤ ↑(C.shared 1) / 2 ^ 29
  obtain ⟨-, long, longer, -⟩ := h.runs.longer
  -- The rows 2 and 3 see orthogonal parts of one wave, so Cauchy and Schwarz combine what they
  -- miss.
  --> long : node_bands C.recipe 2 ≤ node_bands C.recipe 8
  --> longer : node_bands C.recipe 3 ≤ node_bands C.recipe 1
  have main := add_le_add
    (two.norm_sub_le incoming long (two.le_keen incoming.toHas long (.inr ⟨rfl, rfl⟩))
      (incoming.le_cutOff long (by rwa [V.damp_bare])))
    (three.norm_sub_le one.1 longer (three.le_against one.toHas (min_eq_left longer))
      (one.le_rest longer))
  --> main : ‖⟪l, H.damp (H.bare y)⟫ - C.product 2 8‖ + ‖⟪G.bare L, G.damp E⟫ - C.product 3 1‖ ≤ ↑(C.keen 1 8 + C.against 8 2) / 2 ^ 58 + C.gap 2 H l * (↑(C.cutOff 8 (C.bands 2) C.tail) / 2 ^ 29) + (↑(C.against 3 1 + C.against 1 3) / 2 ^ 58 + C.gap 3 G (G.bare L) * (↑(C.rest 1 (C.bands 3)) / 2 ^ 29))
  grw [add_add_add_comm, mul_add_mul_le_hypot,
    mul_le_units both (le_hypot le_rfl le_rfl (by positivity) (by positivity))] at main
  -- The relays give the four smaller products, and the norms that bound all further bounces.
  --> main : … ≤ … + … + ↑(C.shared 1 * node_hypot (C.cutOff 8 (C.bands 2) C.tail) (C.rest 1 (C.bands 3))) / 2 ^ 58
  obtain ⟨hE, hL⟩ := And.intro (h.aims fits 4 one) (h.symm.aims fits 5 two)
  --> hE : C.Aims 4 H (cross (2 * (4 / 6)) H G (G.damp E))
  --> hL : C.Aims 5 G (cross (2 * (5 / 6)) G H (H.damp l))
  obtain ⟨hD, hK⟩ := And.intro (h.aims fits 6 three) (h.symm.aims fits 7 zero)
  --> hD : C.Aims 6 H (cross (2 * (6 / 6)) H G (G.damp (G.bare L)))
  --> hK : C.Aims 7 G (cross (2 * (7 / 6)) G H (H.damp (H.bare K)))
  have second := (h.le_singleFault fits 6 three zero).trans_eq'
    ((h.symm.has relayNearGuest).norm_swap three.toHas)
  --> second : ‖⟪G.bare L, G.damp (cross (2 * (6 / 6)) G H (H.damp (H.bare K)))⟫ - C.product (node_origin 6) 7‖ ≤ ↑(C.singleFault 6) / 2 ^ 58
  have products := norm_sub_le_of_le (h.le_singleFault fits 4 one two)
    (norm_add_le_of_le (norm_add_le_of_le second (hL.le_doubleFault hK)) (hD.le_doubleFault hE))
  have sizes := And.intro (And.intro hE.le_size hD.le_size) (And.intro hL.le_size hK.le_size)
  --> sizes : (‖H.damp (cross (2 * (4 / 6)) H G (G.damp E))‖ ≤ ↑(C.size 4) / 2 ^ 29 ∧ ‖H.damp (cross (2 * (6 / 6)) H G (G.damp (G.bare L)))‖ ≤ ↑(C.size 6) / 2 ^ 29) ∧ ‖G.damp (cross (2 * (5 / 6)) G H (H.damp l))‖ ≤ ↑(C.size 5) / 2 ^ 29 ∧ ‖G.damp (cross (2 * (7 / 6)) G H (H.damp (H.bare K)))‖ ≤ ↑(C.size 7) / 2 ^ 29
  simp only [cross, Family.receivingOp, node_origin, Nat.reduceDiv, Nat.reduceMul, Nat.reduceAdd,
    Nat.reduceMod, Nat.reduceEqDiff, ↓reduceIte, star_one, one_apply_eq_self, U.star_bare_damp,
    V.star_bare_damp, U.damp_bare, V.damp_bare, ← G.inner_damp] at main products sizes
  --> main : ‖⟪l, H.op y⟫ - C.product 2 8‖ + ‖⟪G.op L, E⟫ - C.product 3 1‖ ≤ …
  --> products : ‖⟪G.op ((star H.op) l), E⟫ - C.product 5 1 - (⟪G.op L, H.op K⟫ - C.product 3 7 + (⟪G.op ((star H.op) l), H.op K⟫ - C.product 5 7) + (⟪G.op L, H.op ((star G.op) E)⟫ - C.product 6 4))‖ ≤ ↑(C.singleFault 4) / 2 ^ 58 + (↑(C.singleFault 6) / 2 ^ 58 + ↑(C.doubleFault 5 7) / 2 ^ 58 + ↑(C.doubleFault 6 4) / 2 ^ 58)
  --> sizes : (‖H.op ((star G.op) E)‖ ≤ ↑(C.size 4) / 2 ^ 29 ∧ ‖H.damp (G.op L)‖ ≤ ↑(C.size 6) / 2 ^ 29) ∧ ‖G.op ((star H.op) l)‖ ≤ ↑(C.size 5) / 2 ^ 29 ∧ ‖G.damp (H.op K)‖ ≤ ↑(C.size 7) / 2 ^ 29
  have rest := h.le_bounces (y := -H.op K) (by rwa [← sub_eq_add_neg]) sizes.1.1 sizes.1.2 sizes.2.1
    (by rw [map_neg, norm_neg]; /-> ⊢ ‖G.damp (H.op K)‖ ≤ ↑(C.size 7) / 2 ^ 29 -/ exact sizes.2.2)
  --> rest : ‖⟪l - G.op L, E + -H.op K - H.op d⟫ - (⟪l - G.op L, E + -H.op K - H.op ((star G.op) E)⟫ - ⟪G.op ((star H.op) l), -H.op K⟫)‖ ≤ ↑(C.size 6 * C.size 7 + (C.size 5 + node_damp (node_ceiling C.guest 0) (C.size 6)) * C.bounce) / 2 ^ 58
  rw [← le_sub_iff_add_le'] at main ⊢
  --> main : ‖⟪G.op L, E⟫ - C.product 3 1‖ ≤ … - ‖⟪l, H.op y⟫ - C.product 2 8‖
  --> ⊢ … ≤ ↑C.entryRadius / 2 ^ 58 - ‖⟪l, H.op y⟫ - C.product 2 8‖
  refine le_of_eq_of_le (congrArg norm ?_)
    ((norm_sub_le_of_le (norm_add_le_of_le main products) rest).trans_eq
      (by push_cast [entryRadius, mainFault, slack]; ring))
  --> ⊢ … = ⟪G.op L, E⟫ - C.product 3 1 + (⟪G.op ((star H.op) l), E⟫ - C.product 5 1 - (⟪G.op L, H.op K⟫ - C.product 3 7 + (⟪G.op ((star H.op) l), H.op K⟫ - C.product 5 7) + (⟪G.op L, H.op ((star G.op) E)⟫ - C.product 6 4))) - (⟪l - G.op L, E + -H.op K - H.op d⟫ - (⟪l - G.op L, E + -H.op K - H.op ((star G.op) E)⟫ - ⟪G.op ((star H.op) l), -H.op K⟫))
  simp only [others, inner_sub_left, inner_sub_right, inner_add_right, inner_neg_right, map_neg,
    ← inner_star_apply G.op, ← inner_star_apply (star H.op), star_star]
  ring

end Faces

namespace IsAbout

variable (h : C.IsAbout A B 0 t) (kind : t + C.kind < 2)
  (echo : Disc (C.echo 1) (C.slip + 8) (conj (if C.kind = 0 then A.echo B t 1 else B.echo A 0 0)))
include h kind echo

/-- **The wave `L`** for both kinds of entry. Up to a factor, it misses the graph as the source
does. -/
theorem exists_left :
    letI G := A.family 0
    ∃ L c, G.offGraph L = c • G.offGraph (A.source B t C.kind) ∧
      Disc C.factor C.factorSlip (conj c) ∧ ‖L‖ ≤ 1.9 ∧ ‖L‖ ^ 2 ≤ C.felt 1 / 2 ^ 58 ∧
      C.Holds rowFarHost (B.family t) (L - 𝐏 L) ∧ C.Holds rowFarGuest G (G.bare L) := by
  obtain ⟨H, hA, hB, -⟩ := h.facts
  --> H : ShellChecks;  hA : A.shell < mode_shells;  hB : B.shell < mode_shells
  obtain e | ⟨e, rfl⟩ : C.kind = 0 ∨ C.kind = 1 ∧ t = 0 := by omega
  all_goals simp only [factor, factorSlip, source, e, one_ne_zero, ↓reduceIte] at echo ⊢
  --> echo : Disc (C.echo 1) (C.slip + 8) ((starRingEnd ℂ) (A.echo B t 1))
  --> ⊢ ∃ L c, (A.family 0).offGraph L = c • (A.family 0).offGraph ((mulOp (B.kick t)) ((mulOp (A.kick 0)) (A.hole 1))) ∧ Disc light_one 0 ((starRingEnd ℂ) c) ∧ …
  · have far := hears H hA (by simp [shell, e, h.numbers_eq]) echo (norm_kick (A.isKick 0) _)
      (A.kickMean_kick B)
    --> far : C.Hears 1 (B.kick t) ((mulOp (A.kick 0)) (A.hole 1))
    exact ⟨_, 1, by simp [scatter, offGraph_kick H hA two_pos (proj_hole H.sea (shell_lt H hA) _)],
      Disc.one.congr (by simp), far.small.2, far.mass, h.direct e far⟩
  --> e : C.kind = 1;  h : C.IsAbout A B 0 0;  kind : 0 + C.kind < 2
  --> echo : Disc (C.echo 1) (C.slip + 8) ((starRingEnd ℂ) (B.echo A 0 0))
  --> ⊢ ∃ L c, (A.family 0).offGraph L = c • (A.family 0).offGraph (bar (B.hole 0)) ∧ Disc (light_conj (C.lag 1 light_minus_one)) (C.lagSlip 1 light_minus_one + 8) ((starRingEnd ℂ) c) ∧ ‖L‖ ≤ 1.9 ∧ ‖L‖ ^ 2 ≤ ↑(C.felt 1) / 2 ^ 58 ∧ C.Holds 2 (B.family 0) (L - 𝐏 L) ∧ …
  · have far := hears H hB (by simp [shell, e, h.numbers_eq]) echo (norm_bar _)
      (kickMean_bar (A.isKick 0) _)
    --> far : C.Hears 1 (A.kick 0) (bar (B.hole 0))
    obtain ⟨three, two, -⟩ := h.symm.scattered two_pos (.inr ⟨rfl, e⟩) far
    --> three : C.Holds (3 * (1 - 0)) (A.family 0) ((A.family 0).bare (scatter (A.kick 0) (bar (B.hole 0))))
    --> two : C.Holds (1 + (1 - 0)) (B.family 0) (scatter (A.kick 0) (bar (B.hole 0)) - 𝐏 (scatter (A.kick 0) (bar (B.hole 0))))
    refine ⟨_, _, ?_, (far.disc .minus_one).conjugate, far.small.2, far.mass, two, three⟩
    --> ⊢ (A.family 0).offGraph (scatter (A.kick 0) (bar (B.hole 0))) = (1 - kickMean (A.kick 0) (bar (B.hole 0)) + -1) • …
    rw [scatter, map_sub, map_smul, offGraph_kick H hA two_pos (proj_bar_hole H hB)]
    --> ⊢ 0 - … • … = (1 - kickMean (A.kick 0) (bar (B.hole 0)) + -1) • (A.family 0).offGraph (bar (B.hole 0))
    module

/-- **The patch for an entry contains its higher orders.** -/
theorem answers_entry (own : Disc (C.echo 0) (C.slip + 8) (conj (A.echo B t 0))) :
    C.Answers (A.higherOrders B t C.kind) := by
  obtain ⟨H, hA, hB, seas, peaks⟩ := h.facts
  --> H : ShellChecks;  hA : A.shell < mode_shells;  hB : B.shell < mode_shells;  seas : 0 < 2 ∧ t < 2
  --> peaks : A.peak 0 + B.peak t < 1
  obtain ⟨same, d, hd, higher⟩ :=
    exists_higherOrders_eq (swap := C.kind) H hA hB seas.2 (by omega) peaks
  --> same : (B.family t).offGraph (scatter (B.kick t) (bar (A.hole 0))) = kickMean (B.kick t) (bar (A.hole 0)) • (B.op t) (bar (A.hole 0))
  --> d : Orbital
  --> hd : (star (A.op 0)) ((B.family t).offGraph (scatter (B.kick t) (bar (A.hole 0))) - (B.op t) d) = d
  --> higher : kickMean (B.kick t) (bar (A.hole 0)) * A.higherOrders B t C.kind = ⟪(A.family 0).offGraph (A.source B t C.kind), (B.family t).offGraph (scatter (B.kick t) (bar (A.hole 0))) - (B.op t) d⟫
  obtain ⟨L, c, left, disc, small, mass, far⟩ := h.exists_left kind echo
  --> L : Orbital;  c : ℂ;  left : (A.family 0).offGraph L = c • (A.family 0).offGraph (A.source B t C.kind)
  --> disc : Disc C.factor C.factorSlip ((starRingEnd ℂ) c);  small : ‖L‖ ≤ 1.9
  --> mass : ‖L‖ ^ 2 ≤ ↑(C.felt 1) / 2 ^ 58
  --> far : C.Holds 2 (B.family t) (L - 𝐏 L) ∧ C.Holds 3 (A.family 0) ((A.family 0).bare L)
  have near := hears H hA (by simp [shell, h.numbers_eq]) own (norm_bar _)
    (kickMean_bar (B.isKick t) _)
  --> near : C.Hears 0 (B.kick t) (bar (A.hole 0))
  refine h.answers (m := ⟪L - 𝐏 L, B.op t (bar (A.hole 0))⟫)
    ((near.disc .minus_one).congr (by ring)) disc ⟨near.mean_le, ?_⟩ fun fits => ?_
  --> ⊢ ‖⟪L - 𝐏 L, (B.op t) (bar (A.hole 0))⟫‖ ≤ 3.9
  · grw [norm_inner_le_norm, norm_particle_le, small, h.valid.norm_op_le, h.valid.strengths.weak,
      near.small.1]
    --> ⊢ 1.9 * (↑1048576 / 2 ^ 20 * 1.9) ≤ 3.9
    norm_num
  --> fits : C.Fits
  --> ⊢ ‖⟪L - 𝐏 L, (B.op t) (bar (A.hole 0))⟫ - C.product 2 8‖ + ‖kickMean (B.kick t) (bar (A.hole 0)) * ⟪L - 𝐏 L, (B.op t) (bar (A.hole 0))⟫ - (starRingEnd ℂ) c * (kickMean (B.kick t) (bar (A.hole 0)) * A.higherOrders B t C.kind) - C.others‖ ≤ ↑C.entryRadius / 2 ^ 58
  rw [higher, ← inner_smul_left, ← left, ← inner_smul_right, ← same]
  --> ⊢ … + ‖⟪L - 𝐏 L, (B.family t).offGraph (scatter (B.kick t) (bar (A.hole 0)))⟫ - ⟪(A.family 0).offGraph L, (B.family t).offGraph (scatter (B.kick t) (bar (A.hole 0))) - (B.op t) d⟫ - C.others‖ ≤ ↑C.entryRadius / 2 ^ 58
  exact h.le_entryRadius fits hd (h.scattered seas.2 (.inl rfl) near) far
    ⟨(norm_bare_sq_le H hB seas.2 _).trans near.mass, (norm_bare_sq_le H hA two_pos _).trans mass⟩
    h.le_tail

end IsAbout

end Jellium.Sharp.HigherOrder.Call

end

end Jellium.Upper.Sharp.HigherOrder.Entry

section Jellium.Upper.Sharp.HigherOrder.Trace

/-!
# The higher orders of a joint determinant

Their leading term is `-tr X² / 2`, where `X = A* B` is the product of the two amplitudes. We move
the host's contraction to the front, which leaves the trace alone and puts both sets of strengths on
the right. The lines then give a corner of this matrix, and a bound on its whole mass.

That *mass* is the squared Hilbert-Schmidt norm. What lies outside the corner changes `tr X²` by at
most its own mass, and the later terms of the logarithm are at most `‖X‖₂³ / (3 (1 - ‖X‖₂))`. The
definitions repeat `trace` in `Jobs.py`. The main statement is `IsAbout.tracePatch_spec`.
-/

open Finset Numerics Jellium.Math Jellium.Kick Jellium.Dipoles Jellium.Sharp.Sea
  Jellium.Sharp.LeadingOrder Jellium.Sharp.LeadingOrder.ShellDipole
open scoped Shortcuts ComplexConjugate ComplexInnerProductSpace

noncomputable section

namespace Jellium.Sharp.HigherOrder

variable {a b j l r s t x σ weight error : ℕ} {z w : ℂ} {F G : Family} {A B : ShellDipole}

/-! ### Two elements that face each other -/

/-- An element is a product of two lines, times the strength of its column. -/
theorem patch_element (h : Rounds x z 4) (near : ‖w - z‖ ≤ error / 2 ^ 58) (small : ‖w‖ ≤ 1)
    (le : weight ≤ 0x100000) : Patch (node_element weight x error) ((weight / 2 ^ 20 : ℝ) * w) := by
  have factor : centre (light_zero + 512 * weight) = (weight / 2 ^ 20 : ℝ) := by
    rw [show light_zero + 512 * weight = synth_twin (0x80000000 + 512 * weight) 0x80000000 by
        unfold light_zero synth_twin; /-> ⊢ 9223372039002259456 + 512 * weight = 2147483648 + 512 * weight + 4294967296 * 2147483648 -/ omega,
      centre_twin (by omega) (by omega)]
    --> ⊢ { re := ↑(2147483648 + 512 * weight) / 2 ^ 29 - 4, im := ↑2147483648 / 2 ^ 29 - 4 } = ↑(↑weight / 2 ^ 20)
    refine congrArg₂ Complex.mk ?_ ?_ <;> push_cast <;> ring
  refine Disc.patch ⟨(rounds_mul _ _ _ (.inr ?_)).trans (add_le_units ?_ ?_)⟩
  --> ⊢ ‖↑(↑weight / 2 ^ 20) * w‖ ≤ 3.9
  · grw [norm_mul, Complex.norm_of_nonneg (by positivity), small, le]; /-> ⊢ ↑1048576 / 2 ^ 20 * 1 ≤ 3.9 -/ norm_num
  --> ⊢ ‖↑(↑weight / 2 ^ 20) * w - (centre (light_zero + 512 * weight) * centre x + centre light_zero)‖ ≤ ↑(node_damp weight (error / 67108864 + 33)) / 2 ^ 32
  · rw [factor, centre_zero, add_zero, ← mul_sub, norm_mul, Complex.norm_of_nonneg (by positivity)]
    --> ⊢ ↑weight / 2 ^ 20 * ‖w - centre x‖ ≤ ↑(node_damp weight (error / 67108864 + 33)) / 2 ^ 32
    refine le_damp _ ?_
    --> ⊢ ‖w - centre x‖ ≤ ↑(error / 67108864 + 33) / 2 ^ 32
    grw [h (.inr (by linarith)), near, le_div_add_one error 0x4000000]
    --> ⊢ ↑67108864 * (↑(error / 67108864) + 1) / 2 ^ 58 + 4 / 2 ^ 29 ≤ ↑(error / 67108864 + 33) / 2 ^ 32
    push_cast
    --> ⊢ 67108864 * (↑(error / 67108864) + 1) / 2 ^ 58 + 4 / 2 ^ 29 ≤ (↑(error / 67108864) + 33) / 2 ^ 32
    linarith
  --> ⊢ 0.73 / 2 ^ 29 ≤ ↑(light_guard (light_mul (light_zero + 512 * weight) x light_zero) 6) / 2 ^ 32
  · rw [guard_eq]; /-> ⊢ 0.73 / 2 ^ 29 ≤ ↑(if 0 < light_re … ∧ light_re (light_mul (light_zero + 512 * weight) x light_zero) < 4294967295 ∧ 0 < light_im (light_mul (light_zero + 512 * weight) x light_zero) ∧ light_im (light_mul (light_zero + 512 * weight) x light_zero) < 4294967295 then 6 else 6 + 70368744177664) / 2 ^ 32 -/ split <;> norm_num

/-- If we know two numbers only up to `f`, we may still trust a share of their distance. -/
theorem share_le_sq {u d f size share : ℝ} (le : u ≤ d + f) (hu : 0 ≤ u) (hf : 0 ≤ f)
    (pos : 0 < size) (h : 0 ≤ share ∧ share * size ≤ size - f) :
    share * (u ^ 2 - f * size) ≤ d ^ 2 := by
  obtain ⟨nonneg, small⟩ := h
  --> nonneg : 0 ≤ share;  small : share * size ≤ size - f
  grw [le]
  --> ⊢ share * ((d + f) ^ 2 - f * size) ≤ d ^ 2
  obtain neg | large := le_total ((d + f) ^ 2 - f * size) 0
  --> neg : (d + f) ^ 2 - f * size ≤ 0
  · exact (mul_nonpos_of_nonneg_of_nonpos nonneg neg).trans (sq_nonneg _)
  --> large : 0 ≤ (d + f) ^ 2 - f * size
  exact le_of_mul_le_mul_left (by
    --> ⊢ size * (share * ((d + f) ^ 2 - f * size)) ≤ size * d ^ 2
    linarith [mul_le_mul_of_nonneg_right small large, mul_nonneg hf (sq_nonneg (d + f - size))]) pos

/-- The checker's guess `c` for the product of two elements, and what it gains by that. -/
theorem exists_couple (ha : Patch a z) (hb : Patch b w) :
    ∃ c, (∀ p < 2, Total 2 (node_couple p a b) (2 * reIm p c) 515) ∧
      ∀ ω : ℂ, ‖ω‖ = 1 → node_couple 2 a b / 2 ^ 58 - 2 * (ω * c).re ≤ ‖ω * z - conj w‖ ^ 2 := by
  unfold node_couple
  extract_lets x y square size gain share
  --> x y square size gain share : ℕ
  --> ⊢ ∃ c, (∀ p < 2, Total 2 (if p < 2 then node_weigh share (2 * node_cross p x y) else share * (gain / 1048576)) (2 * (reIm p) c) 515) ∧ ∀ (ω : ℂ), ‖ω‖ = 1 → ↑(if 2 < 2 then node_weigh share (2 * node_cross 2 x y) else share * (gain / 1048576)) / 2 ^ 58 - 2 * (ω * c).re ≤ ‖ω * z - (starRingEnd ℂ) w‖ ^ 2
  obtain ⟨f, slips, e⟩ :
      ∃ f : ℕ, ‖conj z - centre x‖ + ‖w - centre y‖ ≤ f / 2 ^ 29 ∧ gain = square - f * size :=
    ⟨_, by
      --> ⊢ ‖(starRingEnd ℂ) z - centre x‖ + ‖w - centre y‖ ≤ ↑((light_patch_slip a + light_patch_slip b) / 8 + 2) / 2 ^ 29
      have := le_div_add_one (light_patch_slip a + light_patch_slip b) 8
      --> this : ↑(light_patch_slip a + light_patch_slip b) ≤ ↑8 * (↑((light_patch_slip a + light_patch_slip b) / 8) + 1)
      grw [ha.conjugate.le, hb.le]
      --> ⊢ ↑(light_patch_slip a + 8) / 2 ^ 32 + ↑(light_patch_slip b) / 2 ^ 32 ≤ …
      push_cast at this ⊢
      --> this : ↑(light_patch_slip a) + ↑(light_patch_slip b) ≤ 8 * (↑((light_patch_slip a + light_patch_slip b) / 8) + 1)
      --> ⊢ (↑(light_patch_slip a) + 8) / 2 ^ 32 + ↑(light_patch_slip b) / 2 ^ 32 ≤ (↑(… / 8) + 2) / 2 ^ 29
      linarith, rfl⟩
  have pos : 0 < size := Nat.succ_pos _
  have small : share * size ≤ 0x100000 * (size - f) :=
    (Nat.div_mul_le_self ..).trans <| mul_le_mul_right
      (Nat.div_le_of_le_mul (by grw [e, Nat.mul_sub, mul_comm f, ← sq, ← le_root_sq])) _
  have mass : square = 2 ^ 58 * (‖centre x‖ ^ 2 + ‖centre y‖ ^ 2) := by
    push_cast [square, cast_square, mul_add]; /-> ⊢ 2 ^ 58 * ‖centre x‖ ^ 2 + 2 ^ 58 * ‖centre y‖ ^ 2 = 2 ^ 58 * ‖centre x‖ ^ 2 + 2 ^ 58 * ‖centre y‖ ^ 2 -/ rfl
  refine ⟨(share / 2 ^ 20 : ℝ) • (conj (centre x) * centre y), fun p hp => ?_, fun ω unit => ?_⟩
  --> p : ℕ;  hp : p < 2
  --> ⊢ Total 2 … (2 * (reIm p) ((↑share / 2 ^ 20) • ((starRingEnd ℂ) (centre x) * centre y))) 515
  · rw [ite_eq_left hp, map_smul, smul_eq_mul, mul_left_comm, two_mul, two_mul]
    --> ⊢ Total 2 (node_weigh share (node_cross p x y + node_cross p x y)) (↑share / 2 ^ 20 * ((reIm p) … + (reIm p) ((starRingEnd ℂ) (centre x) * centre y))) 515
    exact ((total_cross ..).add (total_cross ..)).weigh
      (le_of_mul_le_mul_right (by grw [small, Nat.sub_le]) pos)
  -- If we trust any share at all, none of the checker's differences has stopped at zero.
  --> ω : ℂ;  unit : ‖ω‖ = 1
  --> ⊢ … - 2 * (ω * (↑share / 2 ^ 20) • ((starRingEnd ℂ) (centre x) * centre y)).re ≤ ‖ω * z - (starRingEnd ℂ) w‖ ^ 2
  obtain zero | some := share.eq_zero_or_pos
  --> zero : share = 0
  · simp [zero]
  --> some : share > 0
  have left : gain ≠ 0 := fun zero => by simp [share, zero] at some
  clear_value share gain size square
  have below : f ≤ size := by have := Nat.mul_pos some pos; /-> this : 0 < share * size -/ omega
  have distance : ‖ω * conj (centre x) - conj (centre y)‖ ≤ ‖ω * z - conj w‖ + f / 2 ^ 29 := by
    grw [← slips, show ω * conj (centre x) - conj (centre y) =
          ω * z - conj w - (ω * conj (conj z - centre x) - conj (w - centre y)) by simp; /-> ⊢ … = ω * z - (starRingEnd ℂ) w - (ω * (z - (starRingEnd ℂ) (centre x)) - ((starRingEnd ℂ) w - (starRingEnd ℂ) (centre y))) -/ ring,
      norm_sub_le (_ - _), norm_sub_le (ω * conj _), norm_mul, unit, one_mul, Complex.norm_conj,
      Complex.norm_conj]
  rify [below] at small
  --> small : ↑share * ↑size ≤ 1048576 * (↑size - ↑f)
  grw [← share_le_sq (size := size / 2 ^ 29) (share := share / 2 ^ 20) distance (norm_nonneg _)
      (by positivity) (by positivity) ⟨by positivity, by linarith⟩,
    ite_eq_right (by simp), Nat.cast_mul, Nat.cast_div_le, e, Nat.cast_sub (by omega), mass,
    Complex.sq_norm (_ - _), Complex.normSq_sub]
  --> ⊢ ↑share * ((2 ^ 58 * (‖centre x‖ ^ 2 + ‖centre y‖ ^ 2) - ↑(f * size)) / ↑1048576) / 2 ^ 58 - … ≤ ↑share / 2 ^ 20 * (Complex.normSq (ω * (starRingEnd ℂ) (centre x)) + Complex.normSq ((starRingEnd ℂ) (centre y)) - 2 * (ω * (starRingEnd ℂ) (centre x) * (starRingEnd ℂ) ((starRingEnd ℂ) (centre y))).re - ↑f / 2 ^ 29 * (↑size / 2 ^ 29))
  simp only [← Complex.sq_norm, norm_mul, unit, Complex.norm_conj, Complex.conj_conj, mul_smul_comm,
    Complex.smul_re, smul_eq_mul, mul_assoc ω]
  --> ⊢ … - 2 * (↑share / 2 ^ 20 * (ω * …).re) ≤ ↑share / 2 ^ 20 * ((1 * ‖centre x‖) ^ 2 + ‖centre y‖ ^ 2 - 2 * (ω * ((starRingEnd ℂ) (centre x) * centre y)).re - ↑f / 2 ^ 29 * (↑size / 2 ^ 29))
  push_cast
  --> ⊢ ↑share * ((… - ↑f * ↑size) / 1048576) / 2 ^ 58 - … ≤ …
  linarith

/-! ### The mass of the matrix -/

theorem Family.Valid.le_moment (h : F.Valid) (b k : ℕ) :
    ∑ i ∈ Ico (2 * mode_cut b) (2 * mode_count F.number),
        ‖F.mode i‖ ^ 2 * placeStrength F.number i ^ (2 * k + 2) ≤
      node_moment F.number b k := by
  rw [node_moment, sum_ite, sum_const_zero, zero_add,
    show filter _ _ = Ico (2 * mode_cut b) (2 * mode_count F.number) by grind]
  --> ⊢ … ≤ ∑ x ∈ Ico (2 * mode_cut b) (2 * mode_count F.number), ↑(node_live F.number x) * (↑(node_strength F.number (x / 2)) / 1048576) ^ (2 * k + 2)
  refine sum_le_sum fun i _ => ?_
  --> i : ℕ;  x✝ : i ∈ Ico (2 * mode_cut b) (2 * mode_count F.number)
  --> ⊢ … ≤ ↑(node_live F.number i) * (↑(node_strength F.number (i / 2)) / 1048576) ^ (2 * k + 2)
  grw [placeStrength, sq_le (norm_nonneg _) (h.isModes.norm_le i), h.norm_mode_le]
  --> ⊢ ↑(node_live F.number i) * (↑(node_strength F.number (i / 2)) / 2 ^ 20) ^ (2 * k + 2) ≤ …
  norm_num

/-- The mass of an amplitude, from a lower bound on its determinant. A kick that excites many pairs
would have a small one. -/
theorem hsNorm_amplitude_le (H : SeaChecks) (hA : A.shell < shell_count) (hs : s < 2) :
    hsNorm (amplitude 1 (A.kick s)) ^ 2 ≤
      -2 * (sea_det (2 * A.shell + s) 0).log / (1 - A.peak s) := by
  have own := (H.shell hA s).1
  --> own : Tabled (2 * A.shell + s) (partKick (2 * A.shell + s) 0) (partKick (2 * A.shell + s) 1) (shellKick s A.shell)
  obtain ⟨δ, pos, -, e⟩ := own.weak.1.exists_log_norm_seaDet 1 le_rfl own.weak.1.norm_lt
  --> δ : ℝ;  pos : 0 ≤ δ
  --> e : ‖seaDet 1 (shellKick s A.shell)‖ = Real.exp (-(hsNorm (excitation 1 (shellKick s A.shell)) ^ 2 + hsNorm (star (excitation 1 (shellKick s A.shell)) * excitation 1 (shellKick s A.shell)) ^ 2 / 2 + δ) / 2)
  have key := (Real.log_le_iff_le_exp (sea_det_pos ..)).2 (e ▸ own.norm_seaDet.1)
  --> key : Real.log (sea_det (2 * A.shell + s) 0) ≤ -(hsNorm (excitation 1 (shellKick s A.shell)) ^ 2 + hsNorm (star (excitation 1 (shellKick s A.shell)) * excitation 1 (shellKick s A.shell)) ^ 2 / 2 + δ) / 2
  have gap := sub_pos.2 (lifts H hA hs).lt
  --> gap : 0 < 1 - A.peak s
  grw [← sq_nonneg (hsNorm (_ * _))] at key
  --> key : Real.log (sea_det (2 * A.shell + s) 0) ≤ -(hsNorm (excitation 1 (shellKick s A.shell)) ^ 2 + 0 / 2 + δ) / 2
  refine (((isTransported_excitation A.motion own.weak.1.memLp).hsLe
    (own.weak.1.isHS 1).hsLe).mul_right (lifts H hA hs).norm_inverse).sq_le.trans ?_
  --> ⊢ (hsNorm (excitation 1 (shellKick s A.shell)) * (√(1 - A.peak s))⁻¹) ^ 2 ≤ …
  rw [← div_eq_mul_inv, div_pow, Real.sq_sqrt gap.le]
  --> ⊢ … ^ 2 / (1 - A.peak s) ≤ …
  exact div_le_div_of_nonneg_right (by linarith) gap.le

namespace Call

variable (C : Call)

/-- How many bands send the lines of set `r`. -/
abbrev sent (r : ℕ) : ℕ := node_sent C.recipe r

/-- The mass of the lines of set `r` beyond `b` bands, with the strengths of both dipoles. Family
`f` sends them. -/
def moment (r f b : ℕ) : ℕ :=
  ∑ j ∈ range (2 * mode_cut (C.sent r)), node_live f j *
    node_sq (node_damp (node_strength f (j / 2)) (C.rest (node_first_line C.recipe r + j) b))

/-- The mass of the whole matrix. -/
def traceMass : ℕ :=
  C.moment 2 C.host 0 + C.moment 1 C.guest (C.sent 2) + 0x4000000 * node_unsent C.recipe

/-- The size of the corner. -/
abbrev core : ℕ := 2 * mode_cut (min (C.sent 0) (C.sent 2))

/-- A patch for one element of the corner, which is the product of two lines. -/
def element (j l : ℕ) : ℕ :=
  letI column := node_first_line C.recipe 2 + l
  if node_live C.host j * node_live C.host l = 0 then 0 else
    node_element (node_strength C.host (l / 2)) (C.innerWord (10 + j) column)
      (C.fault (10 + j) column)

/-- The sums of `node_couple` over the corner: the two parts of twice its share in `tr X²` (0, 1),
and twice the mass that this accounts for (2). -/
def pairs (what : ℕ) : ℕ :=
  ∑ j ∈ range C.core, ∑ l ∈ range C.core, node_couple what (C.element j l) (C.element l j)

/-- The answer for a joint determinant. -/
def tracePatch : ℕ :=
  let lane part := synth_round (0x20000000000000 * (C.core * C.core)) (C.pairs part) 0x100000
  let radius := (C.traceMass - C.pairs 2 / 2) / 2 +
    (C.traceMass / (3 * (0x20000000 - node_root C.traceMass)) + 1) * node_root C.traceMass
  if light_guard (light_pack (lane 0) (lane 1)) 0 = 0 ∧ node_root C.traceMass ≤ 0x10000000 then
    light_patch (light_pack (lane 0) (lane 1)) (radius / 0x4000000 + C.core * C.core / 64 + 9)
  else 0

variable {C}

/-- The lines of particles bound the mass of the first modes. -/
theorem Faces.le_moment (h : C.Faces σ F G) (r : ℕ) (hb : b ≤ mode_most_bands)
    (hr : r ≠ 0 ∧ C.Arrives r σ := by omega) :
    ∑ j ∈ range (2 * mode_cut (C.sent r)),
        placeStrength G.number j ^ 2 * ‖F.past b (F.damp (G.mode j))‖ ^ 2 ≤
      C.moment r G.number b / 2 ^ 58 := by
  refine sum_le_units fun j hj => ?_
  --> j : ℕ;  hj : j < 2 * mode_cut (C.sent r)
  --> ⊢ … ≤ ↑(node_live G.number j * node_sq (node_damp (node_strength G.number (j / 2)) (C.rest (node_first_line C.recipe r + j) b))) / 2 ^ 58
  have rest := (h.line hj).norm_past_le hb
  --> rest : ‖(F.past b) (F.damp (cross r F G (G.mode j)))‖ ≤ ↑(C.rest (node_first_line C.recipe r + j) b) / 2 ^ 29
  have live := h.symm.valid.norm_mode_le j
  --> live : ‖G.mode j‖ ≤ ↑(node_live G.number j)
  simp only [cross, Family.receivingOp, hr.1, ite_false, star_one, one_apply_eq_self] at rest
  --> rest : ‖(F.past b) (F.damp (G.mode j))‖ ≤ ↑(C.rest (node_first_line C.recipe r + j) b) / 2 ^ 29
  rw [← mul_pow, placeStrength]
  --> ⊢ (↑(node_strength G.number (j / 2)) / 2 ^ 20 * ‖(F.past b) (F.damp (G.mode j))‖) ^ 2 ≤ …
  unfold node_live at live ⊢
  --> live : ‖G.mode j‖ ≤ ↑(if mode_order G.number (j / 2) < j % 2 then 0 else 1)
  --> ⊢ … ≤ ↑((if mode_order G.number (j / 2) < j % 2 then 0 else 1) * …) / 2 ^ 58
  split_ifs at live ⊢
  --> h✝ : mode_order G.number (j / 2) < j % 2;  live : ‖G.mode j‖ ≤ ↑0  ⊢ … ≤ ↑(0 * …) / 2 ^ 58
  · simp [show G.mode j = 0 by simpa using live]
  --> h✝ : ¬mode_order G.number (j / 2) < j % 2;  live : ‖G.mode j‖ ≤ ↑1  ⊢ … ≤ ↑(1 * …) / 2 ^ 58
  · rw [one_mul]; /-> ⊢ … ≤ ↑(node_sq …) / 2 ^ 58 -/ exact sq_le_node_sq (le_damp _ rest)

namespace IsAbout

local notation "𝐆" => ShellDipole.family A s
local notation "𝐇" => ShellDipole.family B t

variable (h : C.IsAbout A B s t) (side : C.side = 0)
include h side

/-- **The mass of the matrix.** We have sent the first modes of the host, and then those of the
guest. -/
theorem le_traceMass (hs : IsHS (𝐆).op) (small : C.traceMass < 2 ^ 58) :
    hsNorm (star (𝐆).op * (𝐇).damp) ^ 2 ≤ C.traceMass / 2 ^ 58 := by
  obtain ⟨H, hA, -, seas, -⟩ := h.facts
  --> H : ShellChecks;  hA : A.shell < mode_shells;  seas : s < 2 ∧ t < 2
  obtain ⟨U, V⟩ := And.intro h.symm.valid h.valid
  --> U : 𝐆.Valid;  V : 𝐇.Valid
  have first := h.symm.le_moment 2 zero_le
  --> first : ∑ j ∈ range (2 * mode_cut (C.sent 2)), placeStrength 𝐇.number j ^ 2 * ‖(𝐆.past 0) (𝐆.damp (𝐇.mode j))‖ ^ 2 ≤ ↑(C.moment 2 𝐇.number 0) / 2 ^ 58
  have sent := h.symm.sent_le 2
  --> sent : node_sent C.recipe 2 ≤ mode_bands 𝐇.number
  have second := U.isModes.sum_modeDiagonal_le V.isModes (U.cut_le (h.sent_le 1))
    (V.cut_le sent) (s := placeStrength (𝐆).number) (t := placeStrength (𝐇).number)
  have last := hsNorm_amplitude_le H.sea (shell_lt H hA) seas.1
  --> last : hsNorm (amplitude 1 (A.kick s)) ^ 2 ≤ -2 * Real.log (sea_det (2 * A.shell + s) 0) / (1 - A.peak s)
  simp only [U.past_zero] at first
  --> first : ∑ x ∈ range (2 * mode_cut (C.sent 2)), placeStrength (2 * B.shell + t) x ^ 2 * ‖𝐆.damp (𝐇.mode x)‖ ^ 2 ≤ ↑(C.moment 2 (2 * B.shell + t) 0) / 2 ^ 58
  grw [← Family.damp, ← Family.damp, h.le_moment 1 (sent.trans V.strengths.bands), U.le_moment _ 1,
    V.le_moment _ 1, V.le_moment _ 0] at second
  --> second : ∑ j ∈ Ico (2 * mode_cut (node_sent C.recipe 2)) (2 * mode_count 𝐇.number), placeStrength 𝐇.number j ^ 2 * ‖𝐆.damp (𝐇.mode j)‖ ^ 2 ≤ ↑(C.moment 1 𝐆.number (node_sent C.recipe 2)) / 2 ^ 58 + (√(node_moment 𝐆.number (node_sent C.recipe 1) 1) * √(node_moment 𝐇.number (node_sent C.recipe 2) 1) + placeStrength 𝐆.number (2 * mode_count 𝐆.number) ^ 2 * node_moment 𝐇.number (node_sent C.recipe 2) 0)
  rw [← op_eq H hA s] at last
  --> last : hsNorm (A.op s) ^ 2 ≤ -2 * Real.log (sea_det (2 * A.shell + s) 0) / (1 - A.peak s)
  grw [Family.damp, V.isModes.hsNorm_modeDiagonal_le hs.star, hsNorm_star, last,
    sum_le_sum fun i _ => mul_le_mul_of_nonneg_left
      (pow_le_pow_left₀ (norm_nonneg _) (U.norm_star_op_le ((𝐇).mode i)) 2) (sq_nonneg _),
    ← sum_range_add_sum_Ico _ (V.cut_le sent), first, second, ← add_assoc, add_assoc]
  refine add_le_units (add_le_units (by rw [h.numbers_eq.1]) (by rw [h.numbers_eq.2])) ?_
  -- The checker has tabulated the rest.
  --> ⊢ √(node_moment 𝐆.number (node_sent C.recipe 1) 1) * √(node_moment 𝐇.number (node_sent C.recipe 2) 1) + placeStrength 𝐆.number (2 * mode_count 𝐆.number) ^ 2 * node_moment 𝐇.number (node_sent C.recipe 2) 0 + placeStrength 𝐇.number (2 * mode_count 𝐇.number) ^ 2 * (-2 * Real.log (sea_det (2 * A.shell + s) 0) / (1 - A.peak s)) ≤ ↑(67108864 * node_unsent C.recipe) / 2 ^ 58
  have slip {t : ℝ} (h : light_slip (min 1 t) < 2 ^ 32) :
      t ≤ (0x4000000 * light_slip (min 1 t) : ℕ) / 2 ^ 58 := by
    rify at h
    --> h : ↑(light_slip (min 1 t)) < 2 ^ 32
    rcases min_le_iff.1 (le_slip (t := min 1 t) (min_le_of_left_le (by norm_num))) with _ | _ <;>
      push_cast <;> linarith
  refine le_of_eq_of_le ?_ (slip (show node_unsent C.recipe < _ by rw [traceMass] at small; /-> small : C.moment 2 C.host 0 + C.moment 1 C.guest (C.sent 2) + 67108864 * node_unsent C.recipe < 2 ^ 58 -/ omega))
  rw [← Real.sqrt_mul (by unfold node_moment; /-> ⊢ 0 ≤ ∑ i ∈ range (2 * mode_count 𝐆.number), if i < 2 * mode_cut (node_sent C.recipe 1) then 0 else ↑(node_live 𝐆.number i) * (↑(node_strength 𝐆.number (i / 2)) / 1048576) ^ (2 * 1 + 2) -/ positivity)]
  norm_num [placeStrength, h.numbers_eq]

/-- **The corner.** Each of the checker's patches contains its element of the matrix. -/
theorem patch_element (hj : j < C.core) (hl : l < C.core) :
    Patch (C.element j l) ⟪(𝐇).mode j, ((𝐇).bare * (star (𝐆).op * (𝐇).damp)) ((𝐇).mode l)⟫ := by
  obtain ⟨U, V⟩ := And.intro h.symm.valid h.valid
  --> U : 𝐆.Valid;  V : 𝐇.Valid
  rw [element, show C.host = (𝐇).number from h.numbers.1]
  --> ⊢ Patch (if node_live 𝐇.number j * node_live 𝐇.number l = 0 then 0 else node_element (node_strength 𝐇.number (l / 2)) (C.innerWord (10 + j) (node_first_line C.recipe 2 + l)) (C.fault (10 + j) (node_first_line C.recipe 2 + l))) …
  split_ifs with dead
  --> dead : node_live 𝐇.number j * node_live 𝐇.number l = 0
  --> ⊢ Patch 0 ⟪𝐇.mode j, (𝐇.bare * (star 𝐆.op * 𝐇.damp)) (𝐇.mode l)⟫
  · have zero {i} (e : node_live (𝐇).number i = 0) : (𝐇).mode i = 0 :=
      norm_le_zero_iff.1 ((V.norm_mode_le i).trans (by rw [e, Nat.cast_zero]))
    refine patch_even (e := 0) ?_
    --> ⊢ ‖⟪𝐇.mode j, (𝐇.bare * (star 𝐆.op * 𝐇.damp)) (𝐇.mode l)⟫‖ ≤ ↑0 / 2 ^ 32
    rcases mul_eq_zero.1 dead with e | e <;> simp [zero e]
  --> dead : ¬node_live 𝐇.number j * node_live 𝐇.number l = 0
  --> ⊢ Patch (node_element (node_strength 𝐇.number (l / 2)) … …) …
  replace hj := hj.trans_le (mul_le_mul_right
    (V.checks.cuts.mono ((h.symm.sent_le 0).trans V.strengths.bands) (min_le_left ..)) 2)
  --> hj : j < 2 * mode_cut (node_sent C.recipe 0)
  replace hl := hl.trans_le (mul_le_mul_right
    (V.checks.cuts.mono ((h.symm.sent_le 2).trans V.strengths.bands) (min_le_right ..)) 2)
  --> hl : l < 2 * mode_cut (node_sent C.recipe 2)
  have late := C.le_line 2
  --> late : 10 ≤ node_first_line C.recipe 2
  have count := hl.trans_le (V.cut_le (h.symm.sent_le 2))
  --> count : l < 2 * mode_count 𝐇.number
  have row : C.Knows (10 + j) _ _ := h.symm.line hj
  --> row : C.Knows (10 + j) 𝐆 (cross 0 𝐆 𝐇 (𝐇.mode j))
  refine (HigherOrder.patch_element (row.rounds_inner (h.symm.line hl).toHas)
    (row.le_fault (h.symm.line hl)) ?_ (V.strength_le_one (by omega))).congr ?_
  --> ⊢ ‖⟪cross 0 𝐆 𝐇 (𝐇.mode j), 𝐆.damp (cross 2 𝐆 𝐇 (𝐇.mode l))⟫‖ ≤ 1
  · grw [norm_inner_le_norm, U.norm_damp_le, U.strengths.weak, h.symm.norm_cross_le,
      h.symm.norm_cross_le, V.isModes.norm_le, V.isModes.norm_le]
    --> ⊢ 1 * (↑1048576 / 2 ^ 20 * 1) ≤ 1
    norm_num
  --> ⊢ ↑(↑(node_strength 𝐇.number (l / 2)) / 2 ^ 20) * ⟪cross 0 𝐆 𝐇 (𝐇.mode j), 𝐆.damp (cross 2 𝐆 𝐇 (𝐇.mode l))⟫ = …
  · rw [mul_apply_eq_comp, mul_apply_eq_comp, Family.damp.eq_1 𝐇, V.isModes.modeDiagonal_mode count,
      ← inner_cross]
    --> ⊢ … * ⟪𝐇.mode j, cross 0 𝐇 𝐆 (𝐆.damp (cross 2 𝐆 𝐇 (𝐇.mode l)))⟫ = ⟪𝐇.mode j, 𝐇.bare ((star 𝐆.op) (↑(placeStrength 𝐇.number l) • 𝐇.mode l))⟫
    simp only [cross, Family.receivingOp, two_ne_zero, ↓reduceIte, star_one, one_apply_eq_self,
      U.star_bare_damp, map_smul, inner_smul_right, placeStrength]

/-- **The patch for a joint determinant contains its higher orders.** -/
theorem tracePatch_spec :
    0 < C.tracePatch → Patch C.tracePatch
      (carlemanDet (star (amplitude 1 (A.kick s)) * amplitude 1 (B.kick t))).log := by
  obtain ⟨H, hA, hB, seas, -⟩ := h.facts
  --> H : ShellChecks;  hA : A.shell < mode_shells;  hB : B.shell < mode_shells;  seas : s < 2 ∧ t < 2
  have V := h.valid
  --> V : 𝐇.Valid
  obtain ⟨hG, hH⟩ := And.intro (isHS_amplitude (A.isKick s)) (isHS_amplitude (B.isKick t))
  --> hG : IsHS (amplitude 1 (A.kick s));  hH : IsHS (amplitude 1 (B.kick t))
  simp only [← op_eq H hA s, ← op_eq H hB t] at hG hH ⊢
  --> hG : IsHS (A.op s);  hH : IsHS (B.op t)
  --> ⊢ 0 < C.tracePatch → Patch C.tracePatch (Complex.log (carlemanDet (star (A.op s) * B.op t)))
  unfold tracePatch
  extract_lets lane radius
  --> lane : ℕ → ℕ;  radius : ℕ
  --> ⊢ (0 < if light_guard (light_pack (lane 0) (lane 1)) 0 = 0 ∧ node_root C.traceMass ≤ 268435456 then light_patch (light_pack (lane 0) (lane 1)) (radius / 67108864 + C.core * C.core / 64 + 9) else 0) → Patch (if light_guard (light_pack (lane 0) (lane 1)) 0 = 0 ∧ node_root C.traceMass ≤ 268435456 then light_patch (light_pack (lane 0) (lane 1)) (radius / 67108864 + C.core * C.core / 64 + 9) else 0) …
  refine iteInduction (motive := fun p => 0 < p → Patch p _) (fun ⟨guard, small⟩ _ => ?_) (by simp)
  --> x✝¹ : light_guard (light_pack (lane 0) (lane 1)) 0 = 0 ∧ node_root C.traceMass ≤ 268435456
  --> x✝ : 0 < light_patch (light_pack (lane 0) (lane 1)) (radius / 67108864 + C.core * C.core / 64 + 9)
  --> guard : light_guard (light_pack (lane 0) (lane 1)) 0 = 0;  small : node_root C.traceMass ≤ 268435456
  --> ⊢ Patch (light_patch (light_pack (lane 0) (lane 1)) …) …
  have mass := h.le_traceMass side hG (by grw [le_root_sq C.traceMass, small]; /-> ⊢ 268435456 ^ 2 < 2 ^ 58 -/ simp)
  --> mass : hsNorm (star 𝐆.op * 𝐇.damp) ^ 2 ≤ ↑C.traceMass / 2 ^ 58
  choose! c totals gains using fun j (hj : j < C.core) l (hl : l < C.core) =>
    exists_couple (h.patch_element side hj hl) (h.patch_element side hl hj)
  -- The product of the amplitudes is `M K`, where `K` is a contraction.
  --> c : ℕ → ℕ → ℂ
  --> totals : ∀ j < C.core, ∀ l < C.core, ∀ p < 2, Total 2 (node_couple p (C.element j l) (C.element l j)) (2 * (reIm p) (c j l)) 515
  --> gains : ∀ j < C.core, ∀ l < C.core, ∀ (ω : ℂ), ‖ω‖ = 1 → ↑(node_couple 2 (C.element j l) (C.element l j)) / 2 ^ 58 - 2 * (ω * c j l).re ≤ ‖ω * ⟪𝐇.mode j, (𝐇.bare * (star 𝐆.op * 𝐇.damp)) (𝐇.mode l)⟫ - (starRingEnd ℂ) ⟪𝐇.mode l, (𝐇.bare * (star 𝐆.op * 𝐇.damp)) (𝐇.mode j)⟫‖ ^ 2
  obtain ⟨hM, hK⟩ : IsHS (star (𝐆).op * (𝐇).damp) ∧ IsHS (𝐇).bare :=
    ⟨hG.star.mul_right _, hH.mul_left _⟩
  have contracts : ‖(𝐇).bare‖ ≤ 1 :=
    ContinuousLinearMap.opNorm_le_bound _ zero_le_one (by simpa using V.norm_bare_le)
  rw [show B.op t = (𝐇).damp * (𝐇).bare from ContinuousLinearMap.ext fun v => (V.damp_bare v).symm,
    ← mul_assoc (star _)]
  --> ⊢ Patch … (Complex.log (carlemanDet (star (A.op s) * 𝐇.damp * 𝐇.bare)))
  generalize star (𝐆).op * (𝐇).damp = M, (𝐇).bare = K at hM hK mass gains contracts
  --> M K : Op;  hM : IsHS M;  hK : IsHS K;  mass : hsNorm M ^ 2 ≤ ↑C.traceMass / 2 ^ 58
  --> gains : ∀ j < C.core, ∀ l < C.core, ∀ (ω : ℂ), ‖ω‖ = 1 → … ≤ ‖ω * ⟪𝐇.mode j, (K * M) (𝐇.mode l)⟫ - (starRingEnd ℂ) ⟪𝐇.mode l, (K * M) (𝐇.mode j)⟫‖ ^ 2
  --> contracts : ‖K‖ ≤ 1  ⊢ Patch … (Complex.log (carlemanDet (M * K)))
  have second := V.isModes.norm_trace_sub_le (hM.mul_left K) gains
  --> second : ‖trace ((K * M) ^ 2) - ∑ j ∈ range C.core, ∑ l ∈ range C.core, c j l‖ ≤ hsNorm (K * M) ^ 2 - (∑ j ∈ range C.core, ∑ l ∈ range C.core, ↑(node_couple 2 (C.element j l) (C.element l j)) / 2 ^ 58) / 2
  grw [(hM.hsLe.contract_left contracts).sq_le, mass, sq, mul_assoc,
    hK.trace_mul_comm (hM.mul_right _), ← mul_assoc, mul_assoc _ M, ← sq] at second
  --> second : ‖trace ((M * K) ^ 2) - …‖ ≤ ↑C.traceMass / 2 ^ 58 - …
  have half : (node_root C.traceMass / 2 ^ 29 : ℝ) ≤ 1 / 2 := by grw [small]; /-> ⊢ ↑268435456 / 2 ^ 29 ≤ 1 / 2 -/ norm_num
  have gap : (0 : ℝ) < 1 - node_root C.traceMass / 2 ^ 29 := by linarith
  have X := hM.hsLe.contract_right contracts
  --> X : HSLe (M * K) (hsNorm M)
  obtain ⟨δ, e, size, third⟩ := (hM.isTraceClass_mul hK).exists_log_fredholmDet
    (X.norm_le.trans (le_node_root mass)) (sub_pos.1 gap)
  --> δ : ℂ;  e : fredholmDet (1 + M * K) = Complex.exp (trace (M * K) - δ)
  --> size : ‖δ‖ ≤ hsNorm (M * K) ^ 2 / (2 * (1 - ↑(node_root C.traceMass) / 2 ^ 29))
  --> third : ‖δ - trace ((M * K) ^ 2) / 2‖ ≤ hsNorm (M * K) ^ 2 * (↑(node_root C.traceMass) / 2 ^ 29) / (3 * (1 - ↑(node_root C.traceMass) / 2 ^ 29))
  have principal : |(-δ).im| < Real.pi := by
    grw [Complex.abs_im_le_norm, norm_neg, size, (X.mono ((le_node_root mass).trans half)).sq_le,
      half]
    --> ⊢ (1 / 2) ^ 2 / (2 * (1 - 1 / 2)) < Real.pi
    linarith [Real.pi_gt_three]
  rw [carlemanDet_eq e, Complex.log_exp (abs_lt.1 principal).1 (abs_lt.1 principal).2.le]
  -- It remains to follow the roundings.
  --> ⊢ Patch (light_patch (light_pack (lane 0) (lane 1)) (radius / 67108864 + C.core * C.core / 64 + 9)) (-δ)
  have lanes (p) (hp : p < 2) :
      Clips (lane p) (reIm p ((-1 / 2 : ℝ) • ∑ j ∈ range C.core, ∑ l ∈ range C.core, c j l))
        (1030 * (C.core * C.core : ℕ) / 2 ^ 20 + 0.5) := by
    have clips : Clips (lane p) _ _ :=
      Total.zero.clips (.sum fun j hj => .sum fun l hl => totals j hj l hl p hp) (by simp)
        (by ring) (zero_add _).symm
    --> clips : Clips (lane p) (2 ^ 18 / ↑1048576 * (0 - ∑ j ∈ range C.core, ∑ j_1 ∈ range C.core, 2 * (reIm p) (c j j_1))) (515 * (↑0 + ↑(2 * C.core * C.core)) / ↑1048576 + 0.5)
    refine (congrArg₂ _ ?_ ?_).mp clips <;>
      push_cast [map_smul, map_sum, ← mul_sum, smul_eq_mul] <;> ring
  refine ((rounds_pack (lanes 0 two_pos) (lanes 1 one_lt_two)).disc guard ?_).patch
  --> ⊢ ‖-δ - (-1 / 2) • ∑ j ∈ range C.core, ∑ l ∈ range C.core, c j l‖ + 1.42 * (1030 * ↑(C.core * C.core) / 2 ^ 20 + 0.5) / 2 ^ 29 ≤ ↑… / 2 ^ 32
  generalize ∑ j ∈ range C.core, ∑ l ∈ range C.core, c j l = known at second
  -- The radius covers the mass outside the corner, and all powers from the third on.
  --> known : ℂ;  second : ‖trace ((M * K) ^ 2) - known‖ ≤ …  ⊢ ‖-δ - (-1 / 2) • known‖ + … ≤ …
  have near : ‖-δ - (-1 / 2 : ℝ) • known‖ ≤ (radius + 1) / 2 ^ 58 := by
    have up := le_div_add_one C.traceMass (3 * (0x20000000 - node_root C.traceMass)) (by omega)
    --> up : ↑C.traceMass ≤ ↑(3 * (536870912 - node_root C.traceMass)) * (↑(C.traceMass / (3 * (536870912 - node_root C.traceMass))) + 1)
    have down : 2 * C.traceMass ≤ 4 * ((C.traceMass - C.pairs 2 / 2) / 2 + 1) + C.pairs 2 := by
      omega
    rw [Nat.cast_mul, Nat.cast_sub (by omega)] at up
    --> up : ↑C.traceMass ≤ ↑3 * (↑536870912 - ↑(node_root C.traceMass)) * …
    grw [X.sq_le, mass, up] at third
    --> third : ‖δ - trace ((M * K) ^ 2) / 2‖ ≤ ↑3 * (↑536870912 - ↑(node_root C.traceMass)) * (↑(C.traceMass / (3 * (536870912 - node_root C.traceMass))) + 1) / 2 ^ 58 * (↑(node_root C.traceMass) / 2 ^ 29) / …
    rw [show ∀ q r : ℝ, (3 : ℕ) * ((0x20000000 : ℕ) - r) * q / 2 ^ 58 * (r / 2 ^ 29) =
          q * r / 2 ^ 58 * (3 * (1 - r / 2 ^ 29)) by intros; push_cast; /-> q✝ r✝ : ℝ  ⊢ 3 * (536870912 - r✝) * q✝ / 2 ^ 58 * (r✝ / 2 ^ 29) = q✝ * r✝ / 2 ^ 58 * (3 * (1 - r✝ / 2 ^ 29)) -/ ring,
      mul_div_cancel_right₀ _ (by positivity)] at third
    --> third : ‖δ - trace ((M * K) ^ 2) / 2‖ ≤ … * ↑(node_root C.traceMass) / 2 ^ 58
    simp only [← sum_div, ← Nat.cast_sum, ← pairs.eq_1, ← Nat.cast_le (α := ℝ)] at second down
    --> second : ‖trace ((M * K) ^ 2) - known‖ ≤ ↑C.traceMass / 2 ^ 58 - ↑(C.pairs 2) / 2 ^ 58 / 2
    --> down : ↑(2 * C.traceMass) ≤ ↑(4 * ((C.traceMass - C.pairs 2 / 2) / 2 + 1) + C.pairs 2)
    grw [show -δ - (-1 / 2 : ℝ) • known =
          -(δ - trace ((M * K) ^ 2) / 2 + (trace ((M * K) ^ 2) - known) / 2) by simp; /-> ⊢ -δ - -1 / 2 * known = -((trace ((M * K) ^ 2) - known) / 2) + (trace ((M * K) ^ 2) / 2 - δ) -/ ring,
      norm_neg, norm_add_le, norm_div, Complex.norm_ofNat, second, third]
    --> ⊢ (↑(C.traceMass / (3 * (536870912 - node_root C.traceMass))) + 1) * ↑(node_root C.traceMass) / 2 ^ 58 + (↑C.traceMass / 2 ^ 58 - ↑(C.pairs 2) / 2 ^ 58 / 2) / 2 ≤ (↑radius + 1) / 2 ^ 58
    push_cast [radius] at down ⊢
    --> down : 2 * ↑C.traceMass ≤ 4 * (↑((C.traceMass - C.pairs 2 / 2) / 2) + 1) + ↑(C.pairs 2)
    --> ⊢ … ≤ (↑((C.traceMass - C.pairs 2 / 2) / 2) + (↑(C.traceMass / (3 * (536870912 - node_root C.traceMass))) + 1) * ↑(node_root C.traceMass) + 1) / 2 ^ 58
    linarith
  grw [near, le_div_add_one radius 0x4000000, le_div_add_one (C.core * C.core) 64]
  --> ⊢ (↑67108864 * (↑(radius / 67108864) + 1) + 1) / 2 ^ 58 + 1.42 * (1030 * (↑64 * (↑(C.core * C.core / 64) + 1)) / 2 ^ 20 + 0.5) / 2 ^ 29 ≤ …
  push_cast
  --> ⊢ (67108864 * (↑(radius / 67108864) + 1) + 1) / 2 ^ 58 + 1.42 * (1030 * (64 * (↑(C.core * C.core / 64) + 1)) / 2 ^ 20 + 0.5) / 2 ^ 29 ≤ (↑(radius / 67108864) + ↑(C.core * C.core / 64) + 9) / 2 ^ 32
  linarith [(C.core * C.core / 64).cast_nonneg (α := ℝ)]

end IsAbout

end Call

end Jellium.Sharp.HigherOrder

end

end Jellium.Upper.Sharp.HigherOrder.Trace

section Jellium.Upper.Sharp.HigherOrder.Term

/-!
# The refiner

Reversing a dipole conjugates its kick and exchanges its holes. So one formula serves for either
hole of all six entries: to expand the second hole we reverse the guest, and to expand the first we
reverse the host and conjugate the result. For a joint determinant we always reverse the guest.

The folder `LeadingOrder` asks a *refiner* for a small disc, a *patch*, about what the overlaps miss
of one term. Ours chooses a recipe and makes a call, or declines with the answer 0.
`NodeChecks.refines` is the result of this whole folder.
-/

open Real Finset Numerics Jellium.Math Jellium.Kick Jellium.Dipoles Jellium.Sharp.Sea
  Jellium.Sharp.LeadingOrder Jellium.Sharp.LeadingOrder.ShellDipole
open scoped ComplexConjugate

noncomputable section

namespace Jellium.Sharp.HigherOrder

variable {u : Space → ℂ} {A B A' B' : ShellDipole} {a b e n s x y z : ℕ} {p θ θ' φ : ℝ} {r : Space}

theorem seaInverse_conj (hu : Lifts u p) (y : Space) :
    seaInverse 1 (fun z => conj (u z)) (freeHole y) = bar (seaInverse 1 u (freeHole y)) := by
  rw [← seaInverse_toeplitz hu.conjugate.weak (bar _), toeplitz_hole, ← star_mulOp hu.memLp,
    ← bar_mulOp hu.1, ← bar_fermiProj, proj_mulOp_seaInverse hu.weak (proj_freeHole y),
    bar_freeHole]
  --> ⊢ 𝐏 (bar ((seaInverse 1 u) (freeHole y))) = bar ((seaInverse 1 u) (freeHole y))
  rw [← bar_fermiProj, fermiProj_seaInverse hu.weak (proj_freeHole y)]

theorem green_conj (hu : Lifts u p) (x y : Space) :
    conj (green (fun z => conj (u z)) y x) = green u x y := by
  rw [green_comm hu.weak, green, seaInverse_conj hu, conj_pairing, bar_bar, bar_freeHole, green]

/-- `A'` has the ends of `A`, exchanged `n` times. -/
structure Flips (A' A : ShellDipole) (n : ℕ) : Prop where
  shell : A'.shell = A.shell
  tip (e : ℕ) : A'.endpoint e = A.endpoint ((e + n) % 2)

namespace Flips

theorem kick_eq (h : Flips A' A 0) : A'.kick s = A.kick s := by
  simp [← ShellDipole.kick_eq, ends, h.tip]

theorem kick_conj (h : Flips A' A 1) : A'.kick s = fun z => conj (A.kick s z) := by
  simp [← ShellDipole.kick_eq, ends, h.tip, dipoleKick, conj_cis, funext_iff]

variable (H : SeaChecks) (hA : A.shell < shell_count)
include H hA

theorem hole_eq (h : Flips A' A 0) : A'.hole e = A.hole (e % 2) := by
  rw [ShellDipole.hole_eq _ H hA, ShellDipole.hole_eq _ H (h.shell ▸ hA), h.kick_eq,
    h.tip, add_zero]

theorem hole_bar (h : Flips A' A 1) : A'.hole e = bar (A.hole ((e + 1) % 2)) := by
  rw [ShellDipole.hole_eq _ H hA, ShellDipole.hole_eq _ H (h.shell ▸ hA), h.kick_conj, h.tip,
    seaInverse_conj (lifts H hA two_pos)]

variable (hB : B.shell < shell_count) (h : Flips A' A e) (k : Flips B' B (1 - e)) (he : e < 2)
include h k he

/-- The echo of either hole. -/
theorem echo_eq (i : ℕ) :
    conj (A'.echo B' s i) =
      if e = 0 then A.echo B s (i % 2) else conj (A.echo B s ((i + 1) % 2)) := by
  interval_cases e
  --> h : Flips A' A 0;  k : Flips B' B (1 - 0);  he : 0 < 2
  --> ⊢ (starRingEnd ℂ) (A'.echo B' s i) = if 0 = 0 then A.echo B s (i % 2) else …
  · simp only [ShellDipole.echo, h.hole_eq H hA, k.kick_conj, Complex.conj_conj, ite_true,
      inner_sub_right, map_sub, inner_conj_symm, ← star_mulOp (B.isKick s).memLp, inner_star_apply]
  --> h : Flips A' A 1;  k : Flips B' B (1 - 1);  he : 1 < 2
  --> ⊢ (starRingEnd ℂ) (A'.echo B' s i) = if 1 = 0 then A.echo B s (i % 2) else …
  · simp only [ShellDipole.echo, h.hole_bar H hA, k.kick_eq, one_ne_zero, ite_false,
      inner_sub_right, inner_eq_kickMean, kickMean_bar (B.isKick s).conjugate,
      inner_self_eq_norm_sq_to_K, norm_bar]

include hB

/-- Whichever hole we expand, the higher orders are what a direct entry's overlap misses. -/
theorem direct_eq (hs : s < 2) (small : A.peak 0 + B.peak s < 1) :
    (if e = 0 then conj (A'.higherOrders B' s 0) else A'.higherOrders B' s 0) =
      A.direct B s - A.firstDirect B s := by
  have own : pairing (mulOp (A.kick 0) (A.hole 0)) (A.hole 1) = A.entry := by
    rw [← proj_hole H hA 1, ← pairing_fermiProj, proj_kick_hole H hA, ShellDipole.hole_eq _ H hA]
    --> ⊢ pairing (freeHole (A.endpoint 0)) ((seaInverse 1 (A.kick 0)) (freeHole (A.endpoint 1))) = A.entry
    rfl
  rw [direct, firstDirect, pairing_sub, own, sub_sub_sub_cancel_right]
  --> ⊢ … = green (fun z => A.kick 0 z * B.kick s z) (A.endpoint 0) (A.endpoint 1) - pairing ((mulOp (A.kick 0)) (A.hole 0)) ((mulOp fun z => (starRingEnd ℂ) (B.kick s z)) (A.hole 1))
  interval_cases e <;> simp only [higherOrders, source, h.tip, one_ne_zero, ↓reduceIte]
  --> h : Flips A' A 0;  k : Flips B' B (1 - 0);  he : 0 < 2
  --> ⊢ (starRingEnd ℂ) (green (fun z => (starRingEnd ℂ) (A'.kick 0 z) * B'.kick s z) (A.endpoint ((1 + 0) % 2)) (A.endpoint ((0 + 0) % 2)) - inner ℂ ((mulOp (B'.kick s)) ((mulOp (A'.kick 0)) (A'.hole 1))) (bar (A'.hole 0))) = …
  · simp only [h.kick_eq, k.kick_conj, h.hole_eq H hA, map_sub, ← map_mul, inner_conj_symm,
      green_conj ((lifts H hA two_pos).mul (lifts H hB hs) small), ← pairing_eq_inner]
    --> ⊢ green (fun z => A.kick 0 z * B.kick s z) (A.endpoint ((0 + 0) % 2)) (A.endpoint ((1 + 0) % 2)) - pairing (A.hole (0 % 2)) (… ((mulOp (A.kick 0)) (A.hole (1 % 2)))) = green (fun z => A.kick 0 z * B.kick s z) (A.endpoint 0) (A.endpoint 1) - pairing ((mulOp (A.kick 0)) (A.hole 0)) ((mulOp fun z => (starRingEnd ℂ) (B.kick s z)) (A.hole 1))
    rw [pairing_mulOp _ _ (A.isKick 0).memLp, ← reverse_kick, kick_comm]
  --> h : Flips A' A 1;  k : Flips B' B (1 - 1);  he : 1 < 2
  --> ⊢ green (fun z => (starRingEnd ℂ) (A'.kick 0 z) * B'.kick s z) (A.endpoint ((1 + 1) % 2)) (A.endpoint ((0 + 1) % 2)) - inner ℂ ((mulOp (B'.kick s)) ((mulOp (A'.kick 0)) (A'.hole 1))) (bar (A'.hole 0)) = …
  · simp only [h.kick_conj, k.kick_eq, h.hole_bar H hA, Complex.conj_conj, bar_bar,
      ← star_mulOp (isKick _ _).memLp, pairing_eq_inner, bar_mulOp (isKick _ _), inner_star_apply]

/-- The two holes of the guest give what the overlaps miss of the two exchange entries. -/
theorem exchange_eq (small : A.peak 0 + B.peak 0 < 1) :
    (if e = 0 then conj (A'.higherOrders B' 0 1) else A'.higherOrders B' 0 1) =
      if e = 0 then A.exchange B - pairing (A.hole 0) (B.hole 1)
      else B.exchange A - pairing (B.hole 0) (A.hole 1) := by
  interval_cases e <;> simp only [higherOrders, source, exchange, h.tip, k.tip, one_ne_zero,
    ↓reduceIte, pairing_eq_inner]
  --> h : Flips A' A 0;  k : Flips B' B (1 - 0);  he : 0 < 2
  --> ⊢ (starRingEnd ℂ) (green (fun z => (starRingEnd ℂ) (A'.kick 0 z) * B'.kick 0 z) (B.endpoint ((0 + (1 - 0)) % 2)) (A.endpoint ((0 + 0) % 2)) - inner ℂ (bar (B'.hole 0)) (bar (A'.hole 0))) = green (fun z => A.kick 0 z * B.kick 0 z) (A.endpoint 0) (B.endpoint 1) - inner ℂ (bar (A.hole 0)) (B.hole 1)
  · simp only [h.kick_eq, k.kick_conj, h.hole_eq H hA, k.hole_bar H hB, map_sub, ← map_mul,
      inner_conj_symm, green_conj ((lifts H hA two_pos).mul (lifts H hB two_pos) small), bar_bar]
  --> h : Flips A' A 1;  k : Flips B' B (1 - 1);  he : 1 < 2
  --> ⊢ green (fun z => (starRingEnd ℂ) (A'.kick 0 z) * B'.kick 0 z) (B.endpoint ((0 + (1 - 1)) % 2)) (A.endpoint ((0 + 1) % 2)) - inner ℂ (bar (B'.hole 0)) (bar (A'.hole 0)) = green (fun z => B.kick 0 z * A.kick 0 z) (B.endpoint 0) (A.endpoint 1) - inner ℂ (bar (B.hole 0)) (A.hole 1)
  · simp only [h.kick_conj, k.kick_eq, h.hole_bar H hA, k.hole_eq H hB, Complex.conj_conj,
      bar_bar, mul_comm]

end Flips

/-- The dipole of shell `a` with the middle `r`, in the frame that the checker gives it. -/
abbrev pose (a : ℕ) (r : Space) (θ φ : ℝ) : ShellDipole :=
  ⟨a, (polarRotation θ φ).toAffineIsometryEquiv.trans (.constVAdd ℝ Space r)⟩

theorem flips_pose (h : A.IsAt r (polarRotation θ φ Dir.up)) (n : ℕ) :
    Flips (pose A.shell r (θ + n * π) φ) A n := by
  have axis (t : ℝ) : onAxis t = t • (Dir.up : Space) := by ext i; /-> i : Fin 3  ⊢ (onAxis t).ofLp i = (t • ↑Dir.up).ofLp i -/ simp [onAxis, Dir.up]
  refine ⟨rfl, fun e => ?_⟩
  --> e : ℕ  ⊢ (pose A.shell r (θ + ↑n * π) φ).endpoint e = A.endpoint ((e + n) % 2)
  rw [endpoint, endpoint, axis, axis, h, ← neg_one_pow_eq_pow_mod_two]
  --> ⊢ (pose A.shell r (θ + ↑n * π) φ).motion (((-1) ^ e * (shell_length (pose A.shell r (θ + ↑n * π) φ).shell / 2)) • ↑Dir.up) = r + ((-1) ^ (e + n) * (shell_length A.shell / 2)) • (polarRotation θ φ) ↑Dir.up
  ext i
  --> i : Fin 3  ⊢ (… …).ofLp i = (r + …).ofLp i
  fin_cases i <;> simp [polarRotation_apply, polarRotationFun, Dir.up, sin_add_nat_mul_pi,
    cos_add_nat_mul_pi] <;> ring

theorem disc_flip (P : Prop) [Decidable P] (h : Disc x 22 (cis θ)) (hn : P ∧ n = 0 ∨ ¬P ∧ n = 1) :
    Disc (if P then x else light_minus x) 38 (cis (θ + n * π)) := by
  rcases hn with e | e <;> simp only [e, ↓reduceIte]
  --> e : P ∧ n = 0  ⊢ Disc x 38 (cis (θ + ↑0 * π))
  exacts [by simpa using h.mono (by simp), h.minus.congr (by simp [cis_eq, Complex.ext_iff])]

/-- The words for the vector between the middles. -/
theorem exists_shift (h : ∀ i, |(![x, y, z] i : ℕ) - 2 ^ 24 * (r i + 1024)| ≤ 1)
    (within : node_within x y z = 1) (reach : (node_reach : ℝ) ≤ 48) :
    ‖r‖ ≤ node_reach ∧
    ∃ w t, r = fromPlane true w t ∧ Disc (synth_twin (x - 0x380000000) (y - 0x380000000)) 12 w ∧
      Disc (synth_twin (z - 0x380000000) 0x80000000) 8 t := by
  have size : ‖r‖ ≤ node_reach := by
    have each (i) : ‖r i‖ ≤ (light_gap (![x, y, z] i) 0x400000000 / 256 + 2 : ℕ) / 2 ^ 16 := by
      have := And.intro (h i)
        (cast_gap .. ▸ le_div_add_one (light_gap (![x, y, z] i) 0x400000000) 256)
      --> this : |↑(![x, y, z] i) - 2 ^ 24 * (r.ofLp i + 1024)| ≤ 1 ∧ |↑(![x, y, z] i) - ↑17179869184| ≤ ↑256 * (↑(light_gap (![x, y, z] i) 17179869184 / 256) + 1)
      generalize light_gap _ _ / 256 = n at this
      --> n : ℕ
      --> this : |↑(![x, y, z] i) - 2 ^ 24 * (r.ofLp i + 1024)| ≤ 1 ∧ |↑(![x, y, z] i) - ↑17179869184| ≤ ↑256 * (↑n + 1)
      --> ⊢ ‖r.ofLp i‖ ≤ ↑(n + 2) / 2 ^ 16
      push_cast [norm_eq_abs] at this ⊢
      --> this : |↑(![x, y, z] i) - 2 ^ 24 * (r.ofLp i + 1024)| ≤ 1 ∧ |↑(![x, y, z] i) - 17179869184| ≤ 256 * (↑n + 1)
      --> ⊢ |r.ofLp i| ≤ (↑n + 2) / 2 ^ 16
      clear * - this
      grind
    have le := (Nat.cast_le (α := ℝ)).2 (of_holds within)
    --> le : ↑((fun a => node_sq (light_gap a 17179869184 / 256 + 2)) x + (fun a => node_sq (light_gap a 17179869184 / 256 + 2)) y + (fun a => node_sq (light_gap a 17179869184 / 256 + 2)) z) ≤ ↑(node_sq (65536 * node_reach))
    refine le_of_sq_le_sq ?_ (by positivity)
    --> ⊢ ‖r‖ ^ 2 ≤ ↑node_reach ^ 2
    grw [EuclideanSpace.norm_sq_eq, Fin.sum_univ_three, each, each, each]
    --> ⊢ (↑(light_gap (![x, y, z] 0) 17179869184 / 256 + 2) / 2 ^ 16) ^ 2 + (↑(light_gap (![x, y, z] 1) 17179869184 / 256 + 2) / 2 ^ 16) ^ 2 + (↑(light_gap (![x, y, z] 2) 17179869184 / 256 + 2) / 2 ^ 16) ^ 2 ≤ ↑node_reach ^ 2
    push_cast [cast_node_sq, Matrix.cons_val] at le ⊢
    --> le : (↑(light_gap x 17179869184 / 256) + 2) ^ 2 + (↑(light_gap y 17179869184 / 256) + 2) ^ 2 + (↑(light_gap z 17179869184 / 256) + 2) ^ 2 ≤ (65536 * ↑node_reach) ^ 2
    --> ⊢ ((↑(light_gap x 17179869184 / 256) + 2) / 2 ^ 16) ^ 2 + ((↑(light_gap y 17179869184 / 256) + 2) / 2 ^ 16) ^ 2 + ((↑(light_gap z 17179869184 / 256) + 2) / 2 ^ 16) ^ 2 ≤ ↑node_reach ^ 2
    linarith
  -- Within that reach, each coordinate fits into a lane.
  have lane (i) : ![x, y, z] i - 0x380000000 < 2 ^ 32 ∧
      |r i / 32 - ((![x, y, z] i - 0x380000000 : ℕ) / 2 ^ 29 - 4)| ≤ 1 / 2 ^ 29 := by
    have := And.intro (h i) (show |r i| ≤ _ from (PiLp.norm_apply_le r i).trans (size.trans reach))
    --> this : |↑(![x, y, z] i) - 2 ^ 24 * (r.ofLp i + 1024)| ≤ 1 ∧ |r.ofLp i| ≤ 48
    rw [← Nat.cast_lt (α := ℝ), Sea.cast_tsub]
    --> ⊢ max (↑(![x, y, z] i) - ↑15032385536) 0 < ↑(2 ^ 32) ∧ |r.ofLp i / 32 - (max (↑(![x, y, z] i) - ↑15032385536) 0 / 2 ^ 29 - 4)| ≤ 1 / 2 ^ 29
    push_cast
    --> ⊢ max (↑(![x, y, z] i) - 15032385536) 0 < 4294967296 ∧ |r.ofLp i / 32 - (max (↑(![x, y, z] i) - 15032385536) 0 / 2 ^ 29 - 4)| ≤ 1 / 2 ^ 29
    clear * - this
    grind
  simp only [Fin.forall_fin_succ, Matrix.cons_val_zero, Matrix.cons_val_succ] at lane
  obtain ⟨hx, hy, hz, -⟩ := lane
  --> hx : x - 15032385536 < 2 ^ 32 ∧ |r.ofLp 0 / 32 - (↑(x - 15032385536) / 2 ^ 29 - 4)| ≤ 1 / 2 ^ 29
  --> hy : y - 15032385536 < 2 ^ 32 ∧ |r.ofLp (Fin.succ 0) / 32 - (↑(y - 15032385536) / 2 ^ 29 - 4)| ≤ 1 / 2 ^ 29
  --> hz : z - 15032385536 < 2 ^ 32 ∧ |r.ofLp (Fin.succ 0).succ / 32 - (↑(z - 15032385536) / 2 ^ 29 - 4)| ≤ 1 / 2 ^ 29
  refine ⟨size, ⟨r 0 / 32, r 1 / 32⟩, r 2 / 32,
    by ext i; fin_cases i <;> simp [fromPlane, mul_div_cancel₀], ⟨?_⟩, ⟨?_⟩⟩
  --> ⊢ ‖{ re := r.ofLp 0 / 32, im := r.ofLp 1 / 32 } - centre …‖ ≤ ↑12 / 2 ^ 32
  · rw [centre_twin hx.1 hy.1]
    --> ⊢ ‖… - { re := ↑(x - 15032385536) / 2 ^ 29 - 4, im := ↑(y - 15032385536) / 2 ^ 29 - 4 }‖ ≤ ↑12 / 2 ^ 32
    exact (norm_le_of_parts hx.2 hy.2).trans (by norm_num)
  --> ⊢ ‖↑(r.ofLp 2 / 32) - centre (synth_twin (z - 15032385536) 2147483648)‖ ≤ ↑8 / 2 ^ 32
  · generalize z - 0x380000000 = n at hz
    --> n : ℕ;  hz : n < 2 ^ 32 ∧ |r.ofLp (Fin.succ 0).succ / 32 - (↑n / 2 ^ 29 - 4)| ≤ 1 / 2 ^ 29
    --> ⊢ ‖↑(r.ofLp 2 / 32) - centre (synth_twin n 2147483648)‖ ≤ ↑8 / 2 ^ 32
    grw [centre_twin hz.1 (by simp), Complex.norm_le_abs_re_add_abs_im]
    --> ⊢ |(↑(r.ofLp 2 / 32) - { re := ↑n / 2 ^ 29 - 4, im := ↑2147483648 / 2 ^ 29 - 4 }).re| + |(↑(r.ofLp 2 / 32) - { re := ↑n / 2 ^ 29 - 4, im := ↑2147483648 / 2 ^ 29 - 4 }).im| ≤ ↑8 / 2 ^ 32
    exact (add_le_add_left hz.2 _).trans (by norm_num)

/-- **The two changes of frame.** From the words for their positions, each dipole can locate the
other's points. -/
theorem Call.sees (C : Call) {w : ℂ} {t : ℝ} (tilt : Disc C.tilt 38 (cis θ))
    (lean : Disc C.lean 38 (cis θ')) (turned : Disc C.turned 22 (cis φ)) (level : Disc C.level 12 w)
    (rise : Disc C.rise 8 t) (size : ‖fromPlane true w t‖ ≤ node_reach)
    (reach : (node_reach : ℝ) ≤ 48) :
    letI g := (pose a (fromPlane true w t) θ 0).motion; letI g' := (pose b 0 θ' φ).motion
    C.Sees (node_side C.menu) g g' ∧ C.Sees (1 - node_side C.menu) g' g := by
  have apart (g g' : RigidMotion) : ‖g.trans g'.symm 0‖ = ‖g 0 - g' 0‖ := by
    simpa [dist_eq_norm] using g'.symm.dist_map (g 0) (g' 0)
  have undo {x e α} (h : Disc x e (cis α)) := h.conjugate.congr (conj_cis α)
  --> undo : ∀ {x e : ℕ} {α : ℝ}, Disc x e (cis α) → Disc (light_conj x) (e + 8) (cis (-α))
  have short : ‖w‖ ≤ 1.5 := by linarith [(norm_fromPlane true w t).1]
  have still (p) : planeRotation true 0 p = p := by
    obtain ⟨z, t, rfl⟩ := exists_fromPlane true p; /-> rise : Disc C.rise 8 ↑t✝;  size : ‖fromPlane true w t✝‖ ≤ ↑node_reach;  z : ℂ  ⊢ (planeRotation true 0) (fromPlane true z t) = fromPlane true z t -/ simp [planeRotation_fromPlane]
  refine ⟨⟨by rw [apart]; simpa, _, _, _, _, _,
      ⟨_, _, _, _, _, tilt, undo turned,
        disc_rotate (undo turned) level .zero short (by simp; /-> ⊢ ‖w‖ ≤ 3 -/ linarith),
        rise.mono (by simp), undo lean, fun p => ?_⟩,
      by ext; /-> ⊢ C.moved (node_side C.menu) x✝³ x✝² x✝¹ x✝ = transform (node_column C.tilt (light_conj C.turned) (light_mul (light_conj C.turned) C.level light_zero) C.rise (light_conj C.lean)) x✝³ x✝² x✝¹ x✝ -/ simp [moved, transform, column]⟩,
    by rw [apart]; simpa, _, _, _, _, _,
    ⟨_, _, _, -t, _, lean, turned.mono (by simp),
      level.minus.mono (by simp), rise.minus.congr (by simp), undo tilt, fun p => ?_⟩,
    by ext; /-> ⊢ C.moved (1 - node_side C.menu) x✝³ x✝² x✝¹ x✝ = transform (node_column C.lean C.turned (light_minus C.level) (light_minus C.rise) (light_conj C.tilt)) x✝³ x✝² x✝¹ x✝ -/ exact (ite_eq_right (by omega)).trans (by simp [transform, column])⟩
  --> p : Space
  --> ⊢ (AffineIsometryEquiv.trans … (AffineIsometryEquiv.symm (pose b 0 θ' φ).motion)) p = (planeRotation false (-θ')) ((polarRotation θ (-φ)) p + fromPlane true (cis (-φ) * w + 0) t)
  all_goals rw [AffineIsometryEquiv.coe_trans, Function.comp, AffineIsometryEquiv.symm_apply_eq]
  --> ⊢ … p = (pose b 0 θ' φ).motion ((planeRotation false (-θ')) …)
  · simp [polarRotation_eq_planeRotation, ← planeRotation_fromPlane, still, add_comm]
  --> ⊢ (pose b 0 θ' φ).motion p = … ((planeRotation false (-θ)) ((polarRotation θ' φ) p + fromPlane true (-w) (-t)))
  · simp [polarRotation_eq_planeRotation, still, add_left_comm (fromPlane true w t), fromPlane_add]

/-- The inner function `node_call` of `Jobs.py`. -/
def Call.answer (C : Call) : ℕ :=
  if C.Succeeds then if C.kind < 2 then C.entryPatch else C.tracePatch else 0

/-- The inner function `node_term`. -/
def refiner (pair : ℕ) : Refiner := fun term tilt lean turned x y z first second slip hint =>
  let choice := if term < 10 then node_choice pair term hint else 2 * node_recipes
  let e := if term < 6 then choice % 2 else 1
  let menu := node_term_menu pair term e
  if choice / 2 < node_recipes ∧ node_menu (choice / 2) = menu ∧
      slip < 0x1000000 ∧ node_within x y z = 1 then
    Call.answer ⟨pair, choice / 2, e, if node_side menu = e then tilt else light_minus tilt,
      if node_side menu = e then light_minus lean else lean, turned,
      synth_twin (x - 0x380000000) (y - 0x380000000), synth_twin (z - 0x380000000) 0x80000000,
      first, second, slip⟩
  else 0

/-- The term of a menu for hole `e`, if we put the guest first. -/
def guestTerm (menu e : ℕ) : ℕ :=
  if node_kind menu = 0 then menu % 2 else if node_kind menu = 1 then 4 + e else menu % 10

/-- A positive answer for the guest `A` and the host `B` contains what the overlaps miss of its
term. The call sees them as `A'` and `B'`, of which one is reversed. -/
theorem Call.Runs.patch {C : Call} {side : ℕ} (h : C.Runs)
    (he : C.e < 2 ∧ (C.kind = 2 → C.e = 1)) (guest : node_side C.menu = side)
    (shells : A.shell = node_shell C.pair side ∧ B.shell = node_shell C.pair (1 - side))
    (hA : Flips A' A C.e) (hB : Flips B' B (1 - C.e))
    (sees : C.Sees 0 A'.motion B'.motion ∧ C.Sees 1 B'.motion A'.motion)
    (echoes :
      letI echo := A.echoOf B (guestTerm C.menu C.e)
      Disc C.ket C.slip (echo 0) ∧ Disc C.bra C.slip (echo 1))
    (pos : 0 < C.answer) : Patch C.answer (A.missed B (guestTerm C.menu C.e)) := by
  have about : C.IsAbout A' B' (C.menu % 10 / 8) (if C.kind = 1 then 0 else C.menu % 2) :=
    ⟨⟨h, two_pos, by
        --> ⊢ node_family C.menu 0 = (B'.family (if C.kind = 1 then 0 else C.menu % 2)).number ∧ node_family C.menu (1 - 0) = (A'.family (C.menu % 10 / 8)).number
        simp [node_family, node_guest, node_host, h.pair, guest, hA.shell, hB.shell, shells], sees⟩,
      by split <;> omega⟩
  have heard (i) : Disc (C.echo i) (C.slip + 8) <|
      letI z := A.echoOf B (guestTerm C.menu C.e) (if i = C.e then 0 else 1)
      if (C.e + i * C.kind) % 2 = 0 then z else conj z := by
    unfold echo
    --> ⊢ Disc (if (C.e + i * C.kind) % 2 = 0 then if i = C.e then C.ket else C.bra else light_conj (if i = C.e then C.ket else C.bra)) (C.slip + 8) …
    split_ifs
    --> h✝¹ : (C.e + i * C.kind) % 2 = 0;  h✝ : i = C.e
    --> ⊢ Disc C.ket (C.slip + 8) (A.echoOf B (guestTerm C.menu C.e) 0)
    exacts [echoes.1.mono le_self_add, echoes.2.mono le_self_add, echoes.1.conjugate,
      echoes.2.conjugate]
  obtain ⟨H, ha, hb, seas, small⟩ := about.facts
  --> H : ShellChecks;  ha : A'.shell < mode_shells;  hb : B'.shell < mode_shells
  --> seas : C.menu % 10 / 8 < 2 ∧ (if C.kind = 1 then 0 else C.menu % 2) < 2
  --> small : A'.peak (C.menu % 10 / 8) + B'.peak (if C.kind = 1 then 0 else C.menu % 2) < 1
  simp only [peak, hA.shell, hB.shell] at ha hb small
  --> ha : A.shell < mode_shells;  hb : B.shell < mode_shells
  --> small : sea_peak (2 * A.shell + C.menu % 10 / 8) + sea_peak (2 * B.shell + if C.kind = 1 then 0 else C.menu % 2) < 1
  replace ha := shell_lt H ha
  --> ha : A.shell < shell_count
  replace hb := shell_lt H hb
  --> hb : B.shell < shell_count
  rw [answer, ite_eq_left h.succeeds] at pos ⊢
  -- We undo the flips for a direct entry, for exchange and for a determinant.
  --> pos : 0 < if C.kind < 2 then C.entryPatch else C.tracePatch
  --> ⊢ Patch (if C.kind < 2 then C.entryPatch else C.tracePatch) (A.missed B (guestTerm C.menu C.e))
  have hole : C.e = 0 ∨ C.e = 1 := by omega
  obtain kind | kind | kind : C.kind = 0 ∧ C.menu % 10 / 8 = 0 ∨ C.kind = 1 ∧ C.menu % 10 / 8 = 0 ∨
      C.kind = 2 ∧ 6 ≤ C.menu % 10 := by unfold Call.kind node_kind; /-> ⊢ min (C.menu % 10 / 2 - 1) 2 = 0 ∧ C.menu % 10 / 8 = 0 ∨ min (C.menu % 10 / 2 - 1) 2 = 1 ∧ C.menu % 10 / 8 = 0 ∨ min (C.menu % 10 / 2 - 1) 2 = 2 ∧ 6 ≤ C.menu % 10 -/ omega
  all_goals simp +decide only [guestTerm, kind, ↓reduceIte] at about heard seas small pos ⊢
  --> about : C.IsAbout A' B' 0 (C.menu % 2)
  --> heard : ∀ (i : ℕ), Disc (C.echo i) (C.slip + 8) (if (C.e + i * 0) % 2 = 0 then A.echoOf B (C.menu % 2) (if i = C.e then 0 else 1) else (starRingEnd ℂ) (A.echoOf B (C.menu % 2) (if i = C.e then 0 else 1)))
  --> seas : True ∧ C.menu % 2 < 2
  --> small : sea_peak (2 * A.shell + 0) + sea_peak (2 * B.shell + C.menu % 2) < 1;  pos : 0 < C.entryPatch
  --> ⊢ Patch C.entryPatch (A.missed B (C.menu % 2))
  · refine (about.answers_entry (by omega) ((heard 1).congr ?_) ((heard 0).congr ?_) pos).congr
        ?_ <;> simp only [kind, ite_true, hA.echo_eq H.sea ha hB he.1,
          hA.direct_eq H.sea ha hb hB he.1 seas.2 small] <;>
      rcases hole with e | e <;> simp [missed, echoOf, e, seas.2, seas.2.trans (c := 4)]
  --> kind : C.kind = 1 ∧ C.menu % 10 / 8 = 0;  about : C.IsAbout A' B' 0 0
  --> heard : ∀ (i : ℕ), Disc (C.echo i) (C.slip + 8) (if (C.e + i * 1) % 2 = 0 then A.echoOf B (4 + C.e) (if i = C.e then 0 else 1) else (starRingEnd ℂ) (A.echoOf B (4 + C.e) (if i = C.e then 0 else 1)))
  --> seas : True;  small : sea_peak (2 * A.shell + 0) + sea_peak (2 * B.shell + 0) < 1
  --> pos : 0 < C.entryPatch  ⊢ Patch C.entryPatch (A.missed B (4 + C.e))
  · refine (about.answers_entry (by omega) ((heard 1).congr ?_) ((heard 0).congr ?_) pos).congr
        ?_ <;>
      simp only [kind, one_ne_zero, ite_false, hA.echo_eq H.sea ha hB he.1,
        hB.echo_eq H.sea hb (show Flips A' A _ by convert hA; omega) (by omega),
        hA.exchange_eq H.sea ha hb hB he.1 small] <;>
      rcases hole with e | e <;> simp [missed, echoOf, e]
  --> kind : C.kind = 2 ∧ 6 ≤ C.menu % 10;  about : C.IsAbout A' B' (C.menu % 10 / 8) (C.menu % 2)
  --> heard : ∀ (i : ℕ), Disc (C.echo i) (C.slip + 8) (if (C.e + i * 2) % 2 = 0 then A.echoOf B (C.menu % 10) (if i = C.e then 0 else 1) else (starRingEnd ℂ) (A.echoOf B (C.menu % 10) (if i = C.e then 0 else 1)))
  --> seas : C.menu % 10 / 8 < 2 ∧ C.menu % 2 < 2
  --> small : sea_peak (2 * A.shell + C.menu % 10 / 8) + sea_peak (2 * B.shell + C.menu % 2) < 1
  --> pos : 0 < C.tracePatch  ⊢ Patch C.tracePatch (A.missed B (C.menu % 10))
  · refine (about.tracePatch_spec (by simp [node_side, kind]) pos).congr ?_
    --> ⊢ Complex.log (carlemanDet (star (amplitude 1 (A'.kick (C.menu % 10 / 8))) * amplitude 1 (B'.kick (C.menu % 2)))) = A.missed B (C.menu % 10)
    rw [he.2 kind.1] at hA hB
    --> hA : Flips A' A 1;  hB : Flips B' B (1 - 1)
    simp (disch := omega) only [missed, ite_eq_left, ite_eq_right, hA.kick_conj, hB.kick_eq,
      show (C.menu % 10 - 6) / 2 % 2 = C.menu % 10 / 8 ∧ C.menu % 10 % 2 = C.menu % 2 by omega,
      jointLog_sub_pair H.sea ha hb seas.1 seas.2]

/-- Each of the ten terms, as its guest sees it. -/
theorem term_menu {term : ℕ} (A B : ShellDipole) (pair : ℕ) (lt : term < 10) (he : e < 2) :
    letI menu := node_term_menu pair term e
    letI G := if node_side menu = 0 then (A, B) else (B, A)
    menu / 10 = pair ∧ (node_side menu = 0 ∨ node_side menu = 1) ∧
    (node_kind menu = 2 → ¬term < 6) ∧ G.1.missed G.2 (guestTerm menu e) = A.missed B term ∧
    ∀ i < 2, A.echoOf B term i = G.1.echoOf G.2 (guestTerm menu e) i := by
  have digits (n) : (10 * pair + n) / 10 = pair + n / 10 ∧ (10 * pair + n) % 10 = n % 10 ∧
      (10 * pair + n) % 2 = n % 2 := by omega
  simp only [node_term_menu, guestTerm, node_side, node_kind, digits]
  interval_cases term <;> interval_cases e <;>
    simp [missed, echoOf, Nat.le_one_iff_eq_zero_or_eq_one]

/-- **The refiner is right.** -/
theorem NodeChecks.refines (H : NodeChecks) (pair : ℕ) :
    Refines (refiner pair) (node_shell pair 0) (node_shell pair 1) := by
  intro term tilt lean turned x y z first second slip θ θ' φ r hint A B _ shells
    places ⟨hθ, hθ', hφ⟩ middle echoes
  --> term tilt lean turned x y z first second slip : ℕ;  θ θ' φ : ℝ;  r : Space;  hint : ℕ
  --> A B : ShellDipole;  a✝ : term < 14
  --> shells : A.shell = node_shell pair 0 ∧ B.shell = node_shell pair 1
  --> places : A.IsAt r ((polarRotation θ 0) ↑Dir.up) ∧ B.IsAt 0 ((polarRotation θ' φ) ↑Dir.up)
  --> hθ : Disc tilt 22 (cis θ);  hθ' : Disc lean 22 (cis θ');  hφ : Disc turned 22 (cis φ)
  --> middle : ∀ (i : Fin (Nat.succ 0).succ.succ), |↑(![x, y, z] i) - 2 ^ 24 * (r.ofLp i + 1024)| ≤ 1
  --> echoes : Disc first slip (A.echoOf B term 0) ∧ Disc second slip (A.echoOf B term 1)
  --> ⊢ 0 < refiner pair term tilt lean turned x y z first second slip hint → Patch (refiner pair term tilt lean turned x y z first second slip hint) (A.missed B term)
  unfold refiner
  extract_lets choice e menu
  --> choice e menu : ℕ  ⊢ (long)
  refine iteInduction (motive := fun p => 0 < p → Patch p _)
    (fun ⟨recipe, hmenu, _, within⟩ pos => ?_) (by simp)
  --> x✝ : choice / 2 < node_recipes ∧ node_menu (choice / 2) = menu ∧ slip < 16777216 ∧ node_within x y z = 1
  --> pos : 0 < { pair := pair, recipe := choice / 2, e := e, tilt := if node_side menu = e then tilt else light_minus tilt, lean := if node_side menu = e then light_minus lean else lean, turned := turned, level := synth_twin (x - 15032385536) (y - 15032385536), rise := synth_twin (z - 15032385536) 2147483648, ket := first, bra := second, slip := slip }.answer
  --> recipe : choice / 2 < node_recipes;  hmenu : node_menu (choice / 2) = menu;  left✝ : slip < 16777216
  --> within : node_within x y z = 1
  --> ⊢ Patch { pair := pair, recipe := choice / 2, e := e, tilt := if node_side menu = e then tilt else light_minus tilt, lean := if node_side menu = e then light_minus lean else lean, turned := turned, level := synth_twin (x - 15032385536) (y - 15032385536), rise := synth_twin (z - 15032385536) 2147483648, ket := first, bra := second, slip := slip }.answer (A.missed B term)
  have he : e < 2 ∧ (¬term < 6 → e = 1) := by unfold e; /-> ⊢ (if term < 6 then choice % 2 else 1) < 2 ∧ (¬term < 6 → (if term < 6 then choice % 2 else 1) = 1) -/ split <;> omega
  have facts :=
    term_menu (term := term) A B pair (by_contra fun h => by simp [choice, h] at recipe) he.1
  rw [← show _ = node_term_menu .. from hmenu] at facts
  obtain ⟨own, side, late, same, echo⟩ := facts
  --> own : node_menu (choice / 2) / 10 = pair
  --> side : node_side (node_menu (choice / 2)) = 0 ∨ node_side (node_menu (choice / 2)) = 1
  --> late : node_kind (node_menu (choice / 2)) = 2 → ¬term < 6
  --> same : (if node_side (node_menu (choice / 2)) = 0 then (A, B) else (B, A)).1.missed (if node_side (node_menu (choice / 2)) = 0 then (A, B) else (B, A)).2 (guestTerm (node_menu (choice / 2)) e) = A.missed B term
  --> echo : ∀ i < 2, A.echoOf B term i = (if node_side (node_menu (choice / 2)) = 0 then (A, B) else (B, A)).1.echoOf (if node_side (node_menu (choice / 2)) = 0 then (A, B) else (B, A)).2 (guestTerm (node_menu (choice / 2)) e) i
  clear_value menu e choice
  subst hmenu
  --> x✝ : choice / 2 < node_recipes ∧ node_menu (choice / 2) = node_menu (choice / 2) ∧ …
  --> pos : 0 < { pair := pair, recipe := choice / 2, e := e, tilt := if node_side (node_menu (choice / 2)) = e then tilt else light_minus tilt, lean := if node_side (node_menu (choice / 2)) = e then light_minus lean else lean, turned := turned, level := …, rise := …, ket := first, bra := second, slip := slip }.answer
  --> ⊢ Patch { pair := pair, recipe := choice / 2, e := e, tilt := if node_side (node_menu (choice / 2)) = e then tilt else light_minus tilt, lean := if node_side (node_menu (choice / 2)) = e then light_minus lean else lean, turned := turned, level := …, rise := …, ket := first, bra := second, slip := slip }.answer (A.missed B term)
  have reach := H.reach_le
  --> reach : ↑node_reach ≤ 48
  obtain ⟨size, w, t, rfl, level, rise⟩ := exists_shift middle within reach
  -- Exactly one of the two dipoles is reversed.
  --> w : ℂ;  t : ℝ
  --> places : A.IsAt (fromPlane true w t) ((polarRotation θ 0) ↑Dir.up) ∧ B.IsAt 0 ((polarRotation θ' φ) ↑Dir.up)
  --> middle : ∀ (i : Fin (Nat.succ 0).succ.succ), |↑(![x, y, z] i) - 2 ^ 24 * ((fromPlane true w t).ofLp i + 1024)| ≤ 1
  --> size : ‖fromPlane true w t‖ ≤ ↑node_reach
  --> level : Disc (synth_twin (x - 15032385536) (y - 15032385536)) 12 w
  --> rise : Disc (synth_twin (z - 15032385536) 2147483648) 8 ↑t
  obtain ⟨n, hn⟩ : ∃ n, n = (node_side (node_menu (choice / 2)) + e) % 2 := ⟨_, rfl⟩
  have hA := flips_pose places.1 n
  --> hA : Flips (pose A.shell (fromPlane true w t) (θ + ↑n * π) 0) A n
  have hB := flips_pose places.2 (1 - n)
  --> hB : Flips (pose B.shell 0 (θ' + ↑(1 - n) * π) φ) B (1 - n)
  have tilted := disc_flip (n := n) (node_side (node_menu (choice / 2)) = e) hθ (by omega)
  --> tilted : Disc (if node_side (node_menu (choice / 2)) = e then tilt else light_minus tilt) 38 (cis (θ + ↑n * π))
  have leant := disc_flip (n := 1 - n) (node_side (node_menu (choice / 2)) ≠ e) hθ' (by omega)
  --> leant : Disc (if node_side (node_menu (choice / 2)) ≠ e then lean else light_minus lean) 38 (cis (θ' + ↑(1 - n) * π))
  rw [ite_not] at leant
  --> leant : Disc (if node_side (node_menu (choice / 2)) = e then light_minus lean else lean) 38 (cis (θ' + ↑(1 - n) * π))
  set C : Call := ⟨pair, choice / 2, e, _, _, _, _, _, _, _, _⟩
  --> ⊢ Patch C.answer (A.missed B term)
  have runs : C.Runs := ⟨H.isRecipe recipe, own, by_contra fun h => pos.ne' (ite_eq_right h)⟩
  have sees := C.sees (a := A.shell) (b := B.shell) tilted leant hφ level rise size reach
  --> sees : C.Sees (node_side C.menu) (pose A.shell (fromPlane true w t) (θ + ↑n * π) 0).motion (pose B.shell 0 (θ' + ↑(1 - n) * π) φ).motion ∧ C.Sees (1 - node_side C.menu) (pose B.shell 0 (θ' + ↑(1 - n) * π) φ).motion (pose A.shell (fromPlane true w t) (θ + ↑n * π) 0).motion
  have hole : C.e = e := rfl
  rw [echo 0 two_pos, echo 1 one_lt_two] at echoes
  --> echoes : Disc first slip ((if node_side (node_menu (choice / 2)) = 0 then (A, B) else (B, A)).1.echoOf (if node_side (node_menu (choice / 2)) = 0 then (A, B) else (B, A)).2 (guestTerm (node_menu (choice / 2)) e) 0) ∧ Disc second slip ((if node_side (node_menu (choice / 2)) = 0 then (A, B) else (B, A)).1.echoOf (if node_side (node_menu (choice / 2)) = 0 then (A, B) else (B, A)).2 (guestTerm (node_menu (choice / 2)) e) 1)
  rcases side with guest | guest <;> rw [guest] at sees same echoes hn
  --> echoes : Disc first slip ((if 0 = 0 then (A, B) else (B, A)).1.echoOf (if 0 = 0 then (A, B) else (B, A)).2 … 0) ∧ Disc second slip ((if 0 = 0 then (A, B) else (B, A)).1.echoOf (if 0 = 0 then (A, B) else (B, A)).2 … 1)
  --> same : (if 0 = 0 then (A, B) else (B, A)).1.missed (if 0 = 0 then (A, B) else (B, A)).2 … = A.missed B term
  --> hn : n = (0 + e) % 2;  sees : C.Sees 0 … … ∧ C.Sees (1 - 0) … …
  --> guest : node_side (node_menu (choice / 2)) = 0
  · exact (runs.patch (he.imp_right (· ∘ late)) guest shells (by convert hA; /-> ⊢ C.e = n -/ omega)
      (by convert hB; omega) sees echoes pos).congr same
  --> echoes : Disc first slip ((if 1 = 0 then (A, B) else (B, A)).1.echoOf (if 1 = 0 then (A, B) else (B, A)).2 … 0) ∧ Disc second slip ((if 1 = 0 then (A, B) else (B, A)).1.echoOf (if 1 = 0 then (A, B) else (B, A)).2 … 1)
  --> same : (if 1 = 0 then (A, B) else (B, A)).1.missed (if 1 = 0 then (A, B) else (B, A)).2 … = A.missed B term
  --> hn : n = (1 + e) % 2;  sees : C.Sees 1 … … ∧ C.Sees (1 - 1) … …
  --> guest : node_side (node_menu (choice / 2)) = 1
  · exact (runs.patch (he.imp_right (· ∘ late)) guest shells.symm (by convert hB; /-> ⊢ C.e = 1 - n -/ omega)
      (by convert hA; omega) sees.symm echoes pos).congr same

end Jellium.Sharp.HigherOrder

end

end Jellium.Upper.Sharp.HigherOrder.Term

/-!
----------------------------------------------------------------------------------------------------
# Chapter 19. The upper bound from the sharp kick

`SharpChecks.not_isLowerBound` adds up all the terms.

* `Sharp.Fast`: A faster copy of the sum over the nodes
* `Sharp.Lets`: Naming the inner tables of the numerics
* `Sharp.Job`: The checker's number for a pair of shells
* `Sharp.Main`: The upper bound from the braked kick
-/

section Jellium.Upper.Sharp.Fast

/-!
# A faster copy of the sum over the nodes

Our proofs are about `synth_pair`, which is written to be read. The checker runs a copy in which
small functions are inlined, and values are moved out of loops. Both are the same function.
-/

open Real Finset Numerics

namespace Jellium.Sharp

/-- The checker runs a faster copy of the function that we have studied. -/
theorem sharp_fast_eq : sharp_fast = synth_pair := by same_program

/-- It makes no difference which pairs count as large, or which lanes the others take. -/
theorem sharp_nodes_eq : sharp_nodes = ∑ p ∈ range grid_pairs, synth_pair p := by
  have large : sharp_total grid_pairs =
      ∑ p ∈ range grid_pairs, if sharp_large p = 0 then 0 else sharp_fast p := by
    refine (sum_range_induction _ sharp_total ?_ _ fun p _ => ?_).symm <;> rw [sharp_total] <;> simp
  have lane_lt (p : ℕ) : sharp_lane p < sharp_lanes := Nat.mod_lt _ (by decide)
  simp only [sharp_nodes, sharp_in_lane, large]
  --> ⊢ ((∑ lane ∈ range sharp_lanes, ∑ p ∈ range grid_pairs, if sharp_large p = 0 ∧ sharp_lane p = lane then sharp_fast p else 0) + ∑ p ∈ range grid_pairs, if sharp_large p = 0 then 0 else sharp_fast p) = …
  rw [sum_comm, ← sum_add_distrib, sharp_fast_eq]
  --> ⊢ ∑ x ∈ range grid_pairs, ((∑ x_1 ∈ range sharp_lanes, if sharp_large x = 0 ∧ sharp_lane x = x_1 then synth_pair x else 0) + if sharp_large x = 0 then 0 else synth_pair x) = …
  exact sum_congr rfl fun p _ => by split_ifs with h <;> simp [h, lane_lt]

end Jellium.Sharp

end Jellium.Upper.Sharp.Fast

section Jellium.Upper.Sharp.Lets

/-!
# Naming the inner tables of the numerics

The sum over the nodes is one long function with nested local tables. Unfolding them all would give
an enormous term. So `frozen%` turns each `let` into a `Let`, which Lean leaves alone, and the
tactic `name_lets` replaces them one at a time by the definitions that our theorems are about.
`Job.lean` uses it.
-/

namespace Jellium.Speed

theorem Let.named {α β : Type} {value : α} {rest : α → β} {result : β} (name : α)
    (same : name = value) (h : result = rest name) : result = Let α β value rest := same ▸ h

/-- `name_lets s, t` replaces the next two `Let`s by `s` and `t`. These must unfold to the same,
apart from branches under the condition `i < 0`. With `_`, it just substitutes the value. -/
elab "name_lets " names:term,+ : tactic => names.getElems.forM fun name : Lean.Term => do
  Lean.Elab.Tactic.evalTactic <| ← if name matches `(_) then `(tactic| refine Let.named _ rfl ?_)
    else `(tactic| refine Let.named $name
      (by (try simp only [Nat.not_lt_zero, false_and, ite_false]) <;> rfl) ?_)

end Jellium.Speed

end Jellium.Upper.Sharp.Lets

section Jellium.Upper.Sharp.Job

/-!
# The checker's number for a pair of shells

`synth_pair` in `Jobs.py` is one long function, because its tables must be local to the loops that
use them. The folders `Synthesis`, `LeadingOrder` and `HigherOrder` each study copies of some of its
inner functions. Here we identify the originals with those copies, one after another, and so obtain
`jobSum_le`.
-/

open Real Finset Numerics Jellium.Speed Jellium.Sharp.Synth Jellium.Sharp.LeadingOrder

namespace Jellium.Sharp

open Jellium.Sharp.HigherOrder (refiner)

/-- We may deal the terms of a double sum into lots, like cards. -/
theorem sum_dealt {lots : ℕ} (h : 0 < lots) (width : ℕ) {s : Finset ℕ} {t : ℕ → Finset ℕ}
    {w : ℕ → ℝ} {f : ℕ → ℕ → ℝ} :
    ∑ i ∈ s, w i * ∑ j ∈ t i, f i j = ∑ lot ∈ range lots, ∑ i ∈ s,
      w i * ∑ j ∈ t i, if (i * width + j) % lots = lot then f i j else 0 := by
  refine (sum_congr rfl fun i _ => ?_).trans sum_comm
  --> i : ℕ;  x✝ : i ∈ s
  --> ⊢ w i * ∑ j ∈ t i, f i j = ∑ y ∈ range lots, w i * ∑ j ∈ t i, if (i * width + j) % lots = y then f i j else 0
  rw [← mul_sum, sum_comm]
  --> ⊢ w i * ∑ j ∈ t i, f i j = w i * ∑ y ∈ t i, ∑ x ∈ range lots, if (i * width + y) % lots = x then f i y else 0
  simp [Nat.mod_lt _ h]

/-- The checker's function is the one that we have studied. We descend through the pair, a zone, a
block, a lot, a tilt, a ring and a pair of azimuths. A lot is the share of a block's rings that one
core sums. -/
theorem jobValue_eq (pair : ℕ) :
    ∑ kind ∈ range 2, jobValue (refiner pair) (2 * pair + kind) = synth_pair pair := by
  rewrite [frozen% synth_pair node_call expand over_zone over_block over_tilt over_ring quartet
    node]
  -- First come the plates, and the inner functions of one call.
  open Jellium.Sharp.HigherOrder in
  name_lets _, plateAt pair, plateStart pair, plateProduct pair, productLine pair,
    productExcess pair, plateRing pair, ringLine pair, ringExcess pair, plateCell pair, spoilt pair,
    plateMean pair, _, _, _, _, _, _, _
  refine Let.named (fun recipe e tilt lean turned level rise ket bra slip =>
    HigherOrder.Call.answer
      ⟨pair, recipe, e, tilt, lean, turned, level, rise, ket, bra, slip⟩) ?_ ?_
  · funext recipe e tilt lean turned level rise ket bra slip
    --> recipe e tilt lean turned level rise ket bra slip : ℕ  ⊢ (long)
    let C : HigherOrder.Call := ⟨pair, recipe, e, tilt, lean, turned, level, rise, ket, bra, slip⟩
    name_lets C.menu, C.kind, C.guest, C.host, _, C.mark, _, C.column, C.moved, _, C.sourceLane,
      C.bearing, C.spot, _, _
    refine if_congr .rfl ?_ rfl
    name_lets _, _, _, _, C.value, _, C.phasors, C.gather
    name_lets _, _, _, C.bands, C.family, C.start, _, C.offset, C.place, _, _,
      C.gathered 8, C.shell, C.echo, C.lag, C.lagSlip, _, _, _, _, _, C.mixed, C.result,
      C.common, C.innerWord, C.lines, C.carried, C.combined, C.relayed, C.coordinate, _, C.square,
      C.mass, C.masses, C.root, C.root 1, C.tileError, C.mixedError, C.innerError, C.combinedError,
      C.error, C.blur, C.cutOff, C.keen, C.unseen, C.shared, C.whole, C.spare, C.rest, C.against,
      C.slack, C.fault, C.entryPatch, C.tracePatch
    rfl
  name_lets refiner pair, _, _
  -- Then we follow the synthesis of the overlaps.
  delta jobValue
  refine sum_congr rfl fun kind _ => ?_
  --> kind : ℕ;  x✝ : kind ∈ range 2  ⊢ (long)
  generalize 2 * pair + kind = job
  --> job : ℕ  ⊢ (long)
  refine congrArg (light_total job) <|
    (sum_fiberwise_of_maps_to (fun block _ => mem_range.2 (synth_zone_lt job block)) _).symm.trans
      (sum_congr rfl fun zone _ => ?_)
  -- A zone has its rows, and each of its blocks has a spectrum.
  --> zone : ℕ;  x✝ : zone ∈ range (synth_cuts job + 1)  ⊢ (long)
  let Z : Zone := ⟨job, zone⟩
  name_lets _, _, _, _, _, _, Z.ofRow Row.before, _, Z.stride, Z.ofRow Row.product,
    Z.ofRow Row.divisor, Z.rowTwin, Z.rowBlank, Z.lengths, Z.ofRow Row.square, _, Z.radial,
    Z.waveWord, _, Z.unit, Z.cellCode, _, _, Z.cellWord, _, Z.sharedError, _, _, _
  refine (sum_filter ..).trans <|
    sum_congr rfl fun block _ => ite_congr rfl (fun own => congrArg _ ?_) fun _ => rfl
  --> block : ℕ;  x✝ : block ∈ range (grid_blocks job);  own : synth_zone job block = zone  ⊢ (long)
  refine (sum_dealt (Nat.succ_pos _) (grid_tilts (grid_rule job block 1))).trans <|
    sum_congr rfl fun lot mem => .trans ?_ (ite_eq_left ⟨mem_range.1 mem, own⟩).symm
  --> lot : ℕ;  mem : lot ∈ range (synth_lots job block)  ⊢ (long)
  subst own
  --> x✝ : synth_zone job block ∈ range (synth_cuts job + 1)  ⊢ (long)
  let S := gridBlock job block
  name_lets _, _, _, _, _, _, S.byWave, S.stackMass, _, S.firstMass, S.fours, S.secondMass, S.steps,
    S.keptMass, S.scale, _, S.orderWord, S.byOrder, S.orderMass, S.orders, _, S.gain, S.error,
    S.stageStart, S.stageOwner, S.firstRecipe, S.secondRecipe, S.thirdRecipe, _, _,
    blockSlip job block, _, _, _, _
  -- Each of the three angles brings one more table.
  refine sum_congr rfl fun i _ => congrArg _ ?_
  --> i : ℕ;  x✝ : i ∈ range (grid_tilts (grid_rule job block 0))  ⊢ (long)
  name_lets _, S.tilted i, readBack (S.tilted i) synth_tilt, _
  refine sum_congr rfl fun j _ => if_congr .rfl (congrArg _ ?_) rfl
  --> j : ℕ;  x✝ : j ∈ range (grid_visits job block i)  ⊢ (long)
  name_lets _, S.bowed i j, readBack (S.bowed i j) synth_twiddle, _, _, _, _, _, S.ringMass i j,
    ringSize job block i j, _, _, _
  refine if_congr .rfl rfl ?_
  delta ringMean
  refine congrArg (fun n : ℕ => ((n / _ - _) / _ : ℝ)) (sum_congr rfl fun k _ => ?_)
  --> k : ℕ;  x✝ : k ∈ range ((grid_turns job block i j + 1) / 2)  ⊢ (long)
  name_lets _, S.part i j k
  -- Last come the inner functions of one node.
  refine Let.named (fun m a => (gridNode (refiner pair) job block i j k m a).value) ?_ rfl
  funext m a
  --> m a : ℕ  ⊢ (long)
  let N := gridNode (refiner pair) job block i j k m a
  name_lets N.twin, N.turn, N.x, N.y, N.z, N.apart, N.spot, N.read, N.felt, N.farDirect,
    N.higherOrders, N.refined, N.channel, N.signed, N.tip, N.tipSlip, N.middle
  --> ⊢ (gridNode (refiner pair) job block i j k m a).value = if grid_at_ends job = 0 then N.middle 0 + N.middle 1 else N.signed 0 (light_tips job 0 0) (light_tips_slip job) + N.signed 1 (light_tips job 0 1) (light_tips_slip job)
  rfl

/-- All that the checker verifies for the jobs. -/
structure JobChecks : Prop extends LightChecks where
  calls : HigherOrder.NodeChecks
  /-- The jobs `2 p` and `2 p + 1` have the shells of pair `p`. -/
  same : ∀ job < grid_jobs, ∀ side < 2, grid_shell job side = node_shell (job / 2) side

/-- **The two jobs of a pair are at most the checker's number.** -/
theorem jobSum_le (H : JobChecks) {pair : ℕ} (h : 2 * pair + 2 ≤ grid_jobs) :
    ∑ kind ∈ range 2, jobSum (remainder dataPhase) (2 * pair + kind) ≤ synth_pair pair :=
  jobValue_eq pair ▸ sum_le_sum fun kind hk => by
    --> ⊢ jobSum (remainder dataPhase) (2 * pair + kind) ≤ jobValue (refiner pair) (2 * pair + kind)
    obtain ⟨lt, half⟩ : 2 * pair + kind < grid_jobs ∧ (2 * pair + kind) / 2 = pair := by grind
    refine H.jobSum_le ?_ lt
    --> ⊢ Refines (refiner pair) (grid_shell (2 * pair + kind) 0) (grid_shell (2 * pair + kind) 1)
    rw [H.same _ lt 0 two_pos, H.same _ lt 1 one_lt_two, half]
    --> ⊢ Refines (refiner pair) (node_shell pair 0) (node_shell pair 1)
    exact H.calls.refines pair

end Jellium.Sharp

end Jellium.Upper.Sharp.Job

section Jellium.Upper.Sharp.Main

/-!
# The upper bound from the braked kick

We replace the lengths of the dipoles by shells, take off the part that one boson carries, replace
the remainder by a sum over a grid, and bound it at each node. Then we restore the units.

The brake is a second, weak phase, which acts after the move. `Brake/Main.lean` reduces its effect
to a sum over pairs of electrons, which joins the Coulomb energy in all these steps.
-/

open Real Finset Numerics

namespace Jellium.Sharp

/-- All that the checker verifies about the state, whatever the density. -/
structure SharpChecks : Prop where
  /-- The brake, the tables of the sources, and the error of replacing the lengths by shells. -/
  brake : Brake.BrakeChecks
  /-- The terms that need no grid. -/
  boson : Sea.BosonChecks
  /-- The error of replacing the distance and the angles by a grid. -/
  grid : Grid.HasGrid
  /-- The bound at each node of that grid. -/
  nodes : JobChecks

theorem dataPhase_eq_zero {e : ℕ} (h : ∀ k < phase_size e, series_size (phase_first e + k) = 0) :
    dataPhase e = 0 := by
  ext x
  --> x : Space  ⊢ dataPhase e x = 0 x
  rw [dataPhase, phase_value, Pi.zero_apply]
  --> ⊢ ∑ k ∈ range (phase_size e), series_value 0 (phase_first e + k) (‖x‖ ^ 2) = 0
  refine sum_eq_zero fun k hk => ?_
  --> k : ℕ;  hk : k ∈ range (phase_size e)
  rw [series_value, series_horner, ite_eq_left (h k (mem_range.1 hk)), zero_mul]

theorem sharp_momentum_cube (hv : 0 < cell_volume) (x : ℝ) (hx : 0 ≤ x) :
    sharp_momentum x ^ 3 = 6 * π ^ 2 * x / cell_volume := by
  obtain rfl | hx := hx.eq_or_lt
  --> hx : 0 ≤ 0  ⊢ sharp_momentum 0 ^ 3 = 6 * π ^ 2 * 0 / cell_volume
  · simp [sharp_momentum]
  --> hx : 0 < x
  rw [sharp_momentum, ite_eq_left hx, ← exp_nat_mul, Nat.cast_ofNat,
    mul_div_cancel₀ _ three_ne_zero, exp_log (by positivity)]

namespace SharpChecks

variable (H : SharpChecks)
include H

/-- The remainder, summed over the whole grid, is at most the checker's number. -/
theorem sum_jobSum_le :
    ∑ job ∈ range grid_jobs, jobSum (remainder dataPhase) job ≤ sharp_nodes := by
  rw [sharp_nodes_eq]
  --> ⊢ ∑ job ∈ range grid_jobs, jobSum (remainder dataPhase) job ≤ ∑ p ∈ range grid_pairs, synth_pair p
  refine le_of_eq_of_le ?_ (sum_le_sum fun _ h => jobSum_le H.nodes (by grind [H.grid.even]))
  --> ⊢ … = ∑ i ∈ range grid_pairs, ∑ kind ∈ range 2, jobSum (remainder dataPhase) (2 * i + kind)
  rw [H.grid.even]
  --> ⊢ ∑ job ∈ range (2 * grid_pairs), jobSum (remainder dataPhase) job = …
  induction grid_pairs <;> simp [mul_add, sum_range_succ, add_assoc, *]

/-- **What the move adds to the Coulomb energy**, with the pairs' part of the brake. -/
theorem movedEnergy_le :
    dataMove.movedEnergy (correlation dataPhase) + (Brake.siteEnergy 0).re ≤
      boson_energy + sharp_nodes + grid_error + (length_error + thin_error) := by
  have form := H.brake.thinned.form
  --> form : Brake.HasForm
  let points := formFree (brake_weight 0) (correlation dataPhase) +
    2 * formPoints Brake.source brake_metric (correlation dataPhase)
  let pairs := formShells Brake.source brake_metric
  -- Finitely many lengths suffice.
  have shells : dataMove.movedEnergy (correlation dataPhase) + (Brake.siteEnergy 0).re ≤
      points + pairs (correlation dataPhase) + (length_error + thin_error) :=
    H.brake.thinned.energy_le (H.brake.length_pos · · |>.2)
  -- One boson bounds the long range, and needs no grid.
  have split : pairs (correlation dataPhase) ≤
      pairs (oneBoson dataPhase) + pairs (remainder dataPhase) :=
    form.isForm.formShells_correlation_le isPhase_dataPhase
  have boson : points + pairs (oneBoson dataPhase) ≤ boson_energy :=
    H.boson.energy_le H.nodes.sea form
  -- We sum the remainder on the grid.
  have grid : pairs (remainder dataPhase) ≤ sharp_nodes + grid_error := by
    grw [← H.sum_jobSum_le]; /-> ⊢ pairs (remainder dataPhase) ≤ ∑ job ∈ range grid_jobs, jobSum (remainder dataPhase) job + grid_error -/ exact H.grid.formShells_le
  linarith

/-- **The upper bound**, for any density, any shape of the cell and any polarisation. -/
theorem not_isLowerBound {e : Fin 3 → Space} {up : ℕ → ℕ} (he : 0 < cellVolume e)
    (hv : cellVolume e = cell_volume) (hup : HasFraction up spin_fraction)
    (spins : sharp_fraction = 1 / 2 ∨ ∀ k < phase_size 1, series_size (phase_first 1 + k) = 0)
    (brake : brake_strength = 0 ∨ sharp_fraction = 1 / 2 ∧ brake_strength ≤ sharp_momentum (1 / 2))
    (hb : sharp_energy < upper_bound) : ¬IsLowerBound e up upper_bound := by
  -- A state with all spins aligned is allowed at any polarisation.
  suffices key : ∀ {up}, HasFraction up sharp_fraction → ¬IsLowerBound e up upper_bound by
    --> key : ∀ {up : ℕ → ℕ}, HasFraction up sharp_fraction → ¬IsLowerBound e up upper_bound
    rw [sharp_fraction] at key
    --> key : ∀ {up : ℕ → ℕ}, HasFraction up (if sharp_aligned = 0 then spin_fraction else 1) → ¬IsLowerBound e up upper_bound
    split_ifs at key
    --> h✝ : sharp_aligned = 0
    --> key : ∀ {up : ℕ → ℕ}, HasFraction up spin_fraction → ¬IsLowerBound e up upper_bound
    exacts [key hup, mt Kick.isLowerBound_ferromagnet (key hasFraction_one)]
  refine fun hup => H.brake.not_isLowerBound he hup
    (spins.imp_right dataPhase_eq_zero) brake (hv ▸ sharp_momentum_cube (hv ▸ he))
    (H.nodes.sea.forces.kickedKinetic_le H.nodes.sea.toProductChecks) H.movedEnergy_le
    (hb.trans_eq' ?_)
  --> hup : HasFraction up✝ sharp_fraction  ⊢ (long)
  simp only [sharp_energy, sharp_free, sharp_kick, sharp_brake, sharp_boson, sharp_remainder,
    sharp_grid, sharp_lengths, sharp_coulomb, sharp_mean]
  ring

end SharpChecks

end Jellium.Sharp

end Jellium.Upper.Sharp.Main

/-!
----------------------------------------------------------------------------------------------------
# Chapter 20. Integrals of decaying functions

More general mathematics, which lets the lower bounds rearrange multiple integrals.

* `Decaying.HasIntegral`: Integrals with their values
* `Decaying.Multiplier`: Bounded weights and decaying kernels
* `Decaying.Baire`: From continuous kernels to all kernels
* `Decaying.L2Norm`: The `L²` norm of a function
* `Decaying.Strips`: Real functions that continue to a strip
-/

section Jellium.Math.Decaying.HasIntegral

/-!
# Integrals with their values

Rewriting with `integral_add` leaves two goals about integrability, and a long expression leaves
dozens. `HasIntegral f c` avoids that: like `HasSum` for a series, it says both that `f` is
integrable and that its integral is `c`. So we can compute an integral by following the structure of
its integrand, as in `(hf.const_mul 2).add hg`.

To prove an inequality between integrals, we usually build both sides in this way and apply
`HasIntegral.le`, which leaves a pointwise inequality.
-/

open Finset MeasureTheory Real
open scoped Shortcuts

namespace Jellium

/-- `f` is integrable, with the integral `c`. -/
structure HasIntegral {V : Type*} [MeasureSpace V] (f : V → ℝ) (c : ℝ) : Prop where
  integrable : Integrable f
  eq : ∫ x, f x = c

variable {U V : Type*} [MeasureSpace U] [MeasureSpace V] {f g : V → ℝ} {a b : ℝ}

namespace HasIntegral

/-! ### Linear combinations -/

theorem of_integrable (h : Integrable f) : HasIntegral f (∫ x, f x) := ⟨h, rfl⟩

/-- Brings the integrand and the value into the form that the goal has. -/
theorem congr (h : HasIntegral f a) (hf : ∀ x, g x = f x) (ha : b = a) : HasIntegral g b :=
  funext hf ▸ ha ▸ h

theorem eq_integral (h : HasIntegral f a) (eq : ∀ x, g x = f x) : a = ∫ x, g x :=
  (h.congr eq rfl).eq.symm

theorem add (hf : HasIntegral f a) (hg : HasIntegral g b) :
    HasIntegral (fun x => f x + g x) (a + b) :=
  ⟨hf.integrable.add hg.integrable, by rw [integral_add hf.integrable hg.integrable, hf.eq, hg.eq]⟩

theorem sub (hf : HasIntegral f a) (hg : HasIntegral g b) :
    HasIntegral (fun x => f x - g x) (a - b) :=
  ⟨hf.integrable.sub hg.integrable, by rw [integral_sub hf.integrable hg.integrable, hf.eq, hg.eq]⟩

theorem const_mul (h : HasIntegral f a) (c : ℝ) : HasIntegral (c * f ·) (c * a) :=
  ⟨h.integrable.const_mul c, by rw [integral_const_mul, h.eq]⟩

theorem mul_const (h : HasIntegral f a) (c : ℝ) : HasIntegral (f · * c) (a * c) :=
  ⟨h.integrable.mul_const c, by rw [integral_mul_const, h.eq]⟩

theorem sum {ι : Type*} {s : Finset ι} {f : ι → V → ℝ} {a : ι → ℝ}
    (h : ∀ i ∈ s, HasIntegral (f i) (a i)) : HasIntegral (fun x => ∑ i ∈ s, f i x) (∑ i ∈ s, a i) := …  -- left out, as it's much like another proof

/-- The version of `HasIntegral.sum` for a whole finite type. -/
theorem total {ι : Type*} [Fintype ι] {f : ι → V → ℝ} {a : ι → ℝ}
    (h : ∀ i, HasIntegral (f i) (a i)) : HasIntegral (fun x => ∑ i, f i x) (∑ i, a i) :=
  sum fun i _ => h i

/-! ### Several variables, and substitutions -/

theorem prod [SFinite (volume : Measure U)] [SFinite (volume : Measure V)] {f : U → ℝ}
    (hf : HasIntegral f a) (hg : HasIntegral g b) :
    HasIntegral (fun x : U × V => f x.1 * g x.2) (a * b) :=
  ⟨hf.integrable.mul_prod hg.integrable, hf.eq ▸ hg.eq ▸ integral_prod_mul f g⟩

/-- Integrating out the second variable leaves a function with the same integral. -/
theorem fubini [SFinite (volume : Measure U)] [SFinite (volume : Measure V)] {f : U × V → ℝ}
    (h : HasIntegral f a) : HasIntegral (fun x => ∫ y, f (x, y)) a :=
  ⟨h.integrable.integral_prod_left, (integral_prod f h.integrable).symm.trans h.eq⟩

theorem map {L : U → V} (h : HasIntegral f a) (hL : MeasurePreserving L) :
    HasIntegral (fun x => f (L x)) a :=
  ⟨hL.integrable_comp_of_integrable h.integrable, by
    --> ⊢ ∫ (x : U), f (L x) = a
    rw [← integral_map hL.aemeasurable (hL.map_eq ▸ h.integrable.1), hL.map_eq, h.eq]⟩

theorem comp_smul {f : Space → ℝ} (h : HasIntegral f a) (c : ℝ) (hc : c ≠ 0 := by positivity) :
    HasIntegral (fun x => f (c • x)) (a / |c| ^ 3) :=
  ⟨h.integrable.comp_smul hc, by simp [Measure.integral_comp_smul volume f c, h.eq, div_eq_inv_mul]⟩

theorem comp_sub {f : Space → ℝ} (h : HasIntegral f a) (Q : Space) :
    HasIntegral (fun p => f (Q - p)) a :=
  h.map (Measure.measurePreserving_sub_left _ Q)

theorem comp_add {f : Space → ℝ} (h : HasIntegral f a) (Q : Space) :
    HasIntegral (fun p => f (p + Q)) a :=
  h.map (measurePreserving_add_right _ Q)

theorem comp_neg {f : Space → ℝ} (h : HasIntegral f a) : HasIntegral (fun p => f (-p)) a := by
  simpa using h.comp_sub 0

/-! ### Inequalities -/

theorem abs_integral_le (h : HasIntegral g a) (le : ∀ x, |f x| ≤ g x) : |∫ x, f x| ≤ a :=
  h.eq ▸ norm_integral_le_of_norm_le (f := f) h.integrable (.of_forall le)

theorem le (hf : HasIntegral f a) (hg : HasIntegral g b) (h : ∀ x, f x ≤ g x) : a ≤ b :=
  hf.eq ▸ hg.eq ▸ integral_mono hf.integrable hg.integrable h

theorem nonneg (hf : HasIntegral f a) (h : ∀ x, 0 ≤ f x) : 0 ≤ a := hf.eq ▸ integral_nonneg h

/-- The inequality of Cauchy and Schwarz. -/
theorem abs_le {c : ℝ} (h : HasIntegral (fun x => f x * g x) c) (hf : HasIntegral (f · ^ 2) a)
    (hg : HasIntegral (g · ^ 2) b) : |c| ≤ √a * √b := by
  have square (t : ℝ) : HasIntegral (fun x => (t * f x + g x) ^ 2) (a * (t * t) + 2 * c * t + b) :=
    (((hf.mul_const _).add ((h.const_mul 2).mul_const t)).add hg).congr (fun _ => by ring) rfl
  have := discrim_le_zero fun t => (square t).nonneg fun _ => sq_nonneg _
  --> this : discrim a (2 * c) b ≤ 0
  rw [← sqrt_mul (by rw [← hf.eq]; /-> ⊢ 0 ≤ ∫ (x : V), f x ^ 2 -/ positivity)]
  --> ⊢ |c| ≤ √(a * b)
  exact abs_le_sqrt (by rw [discrim] at this; /-> this : (2 * c) ^ 2 - 4 * a * b ≤ 0  ⊢ c ^ 2 ≤ a * b -/ linarith)

end HasIntegral

theorem integral_smul_space (f : Space → ℝ) {c : ℝ} (hc : 0 ≤ c) :
    ∫ x, f (c • x) = (∫ x, f x) / c ^ 3 := by
  simp [Measure.integral_comp_smul_of_nonneg volume f c (hR := hc), div_eq_inv_mul]

section

variable {X ι : Type*} [MeasureSpace X] {f g : X → ℝ} {a b : ℝ}

theorem HasIntegral.of_ne_zero (h : ∫ x, f x = a) (ha : a ≠ 0) : HasIntegral f a :=
  ⟨.of_integral_ne_zero (h ▸ ha), h⟩

theorem HasIntegral.unique (hf : HasIntegral f a) (hg : HasIntegral g b)
    (h : ∀ x, f x = g x) : a = b :=
  (hf.le hg fun x => (h x).le).antisymm (hg.le hf fun x => (h x).ge)

theorem HasIntegral.comp_sub_right {f : Space → ℝ} (hf : HasIntegral f a) (R : Space) :
    HasIntegral (fun x => f (x - R)) a :=
  ⟨hf.1.comp_sub_right R, (integral_sub_right_eq_self f R).trans hf.2⟩

/-- The integral of a product of two linear combinations. -/
theorem HasIntegral.sum_mul_sum {s t : Finset ι} {f g : ι → X → ℝ} {a : ι → ι → ℝ} (u v : ι → ℝ)
    (h : ∀ i ∈ s, ∀ j ∈ t, HasIntegral (fun x => f i x * g j x) (a i j)) :
    HasIntegral (fun x => (∑ i ∈ s, u i * f i x) * ∑ j ∈ t, v j * g j x)
      (∑ i ∈ s, ∑ j ∈ t, u i * v j * a i j) :=
  (sum fun i hi => sum fun j hj => (h i hi j hj).const_mul (u i * v j)).congr
    (fun x => by simp only [Finset.sum_mul_sum, mul_mul_mul_comm (u _) (f _ x)]) rfl

end

end Jellium

end Jellium.Math.Decaying.HasIntegral

section Jellium.Math.Decaying.Multiplier

/-!
# Bounded weights and decaying kernels

The lower bounds rearrange many multiple integrals over momenta. To justify all of that at once, we
stay within two classes of functions. Kernels decay exponentially (`Decays`), and weights such as
the occupations are bounded and measurable (`IsMultiplier`). Neither has to be continuous, so a
sharp Fermi surface is allowed.

## Main statements

* `IsMultiplier.mul`: a weight times a kernel is a kernel.
* `Decays.hasIntegral_swap` and `Decays.iterated`: a kernel can be integrated in any order.
* `HasIntegral.comp`: relabelling three momenta leaves an integral unchanged.
-/

open MeasureTheory Real Filter Topology
open scoped Shortcuts

namespace Jellium

section Decay

variable {U V : Type*} [MeasurableSpace U] [MeasurableSpace V] {f g w : V → ℝ}

/-- A bounded measurable function. -/
structure IsMultiplier (w : V → ℝ) : Prop where
  measurable : Measurable w
  bounded : ∃ C, ∀ x, |w x| ≤ C

theorem IsMultiplier.const (c : ℝ) : IsMultiplier fun _ : V => c :=
  ⟨measurable_const, _, fun _ => le_rfl⟩

theorem IsMultiplier.indicator {s : Set V} (hs : MeasurableSet s) (c : ℝ) :
    IsMultiplier (s.indicator fun _ => c) :=
  ⟨measurable_const.indicator hs, _, norm_indicator_le_norm_self (E := ℝ) _⟩

theorem IsMultiplier.comp (h : IsMultiplier w) (L : U → V) (hL : Measurable L := by fun_prop) :
    IsMultiplier fun x => w (L x) :=
  ⟨h.measurable.comp hL, h.bounded.imp fun _ h _ => h _⟩

/-- A continuous function of a multiplier is a multiplier. -/
theorem IsMultiplier.map (h : IsMultiplier w) (φ : ℝ → ℝ) (hφ : Continuous φ := by fun_prop) :
    IsMultiplier fun x => φ (w x) :=
  have ⟨_, le⟩ := h.bounded
  ⟨hφ.measurable.comp h.measurable,
    (isCompact_Icc.exists_bound_of_continuousOn hφ.continuousOn).imp
      fun _ h x => h _ (abs_le.1 (le x))⟩

theorem IsMultiplier.mul' (hw : IsMultiplier w) (hf : IsMultiplier f) :
    IsMultiplier fun x => w x * f x :=
  ⟨hw.measurable.mul hf.measurable, _,
    fun x => norm_mul_le_of_le (α := ℝ) (hw.bounded.choose_spec x) (hf.bounded.choose_spec x)⟩

theorem IsMultiplier.integrable {μ : Measure V} (h : IsMultiplier w) (hf : Integrable f μ) :
    Integrable (fun x => f x * w x) μ :=
  hf.mul_bdd h.measurable.aestronglyMeasurable (.of_forall h.bounded.choose_spec)

variable [NormedAddCommGroup V]

/-! ### Ways to make decaying functions -/

theorem IsMultiplier.mul (h : IsMultiplier w) (hf : Decays f) : Decays fun x => w x * f x :=
  hf.bdd_mul h.bounded.choose_spec h.measurable

theorem Decays.isMultiplier (h : Decays f) : IsMultiplier f := ⟨h.measurable, h.bounded⟩

protected theorem Decays.abs (h : Decays f) : Decays (|f ·|) :=
  ⟨h.measurable.abs, by simpa using h.le_exp⟩

protected theorem Decays.sq (h : Decays f) : Decays (f · ^ 2) := by
  simpa only [pow_two] using h.mul h

protected theorem Decays.sqrt (h : Decays f) : Decays fun x => √(f x) := by
  obtain ⟨C, c, hc, le⟩ := h.le_exp
  --> C c : ℝ;  hc : c > 0;  le : ∀ (x : V), |f x| ≤ C * rexp (-c * ‖x‖)
  refine ⟨h.measurable.sqrt, √C, c / 2, half_pos hc, fun x => ?_⟩
  --> x : V  ⊢ |√(f x)| ≤ √C * rexp (-(c / 2) * ‖x‖)
  grw [abs_of_nonneg (sqrt_nonneg _), le_abs_self (f x), le, sqrt_mul' _ (exp_nonneg _), ← exp_half]
  --> ⊢ √C * rexp (-c * ‖x‖ / 2) ≤ √C * rexp (-(c / 2) * ‖x‖)
  exact le_of_eq (by ring_nf)

theorem Decays.congr (h : Decays f) (eq : ∀ x, g x = f x) : Decays g := funext eq ▸ h

theorem Decays.mono (h : Decays g) (hf : Measurable f) (le : ∀ x, |f x| ≤ g x) : Decays f :=
  have ⟨C, c, hc, bound⟩ := h.le_exp
  ⟨hf, C, c, hc, fun x => (le x).trans (le_of_abs_le (bound x))⟩

theorem Decays.swap [NormedAddCommGroup U] {f : U × V → ℝ} (h : Decays f) :
    Decays fun x : V × U => f (x.2, x.1) :=
  have ⟨C, c, hc, le⟩ := h.le_exp
  ⟨h.measurable.comp measurable_swap, C, c, hc,
    fun x => by simpa [max_comm, Prod.norm_def] using le (_, _)⟩

theorem Decays.dilate {f : Space → ℝ} (h : Decays f) (c : ℝ) (hc : c ≠ 0 := by positivity) :
    Decays fun x => f (c • x) :=
  h.comp (c • · : Space → Space) ⟨fun _ _ _ => by module, by simp [hc]⟩

theorem Decays.translate [MeasurableSub V] (h : Decays f) (y : V) : Decays fun x => f (x - y) := by
  obtain ⟨C, pos, c, hc, le⟩ := h.converges.le_exp
  --> C : ℝ;  pos : C ≥ 0;  c : ℝ;  hc : c > 0;  le : ∀ (m : ℕ) (x : V), |f x| ≤ C * rexp (-c * ‖x‖)
  refine ⟨h.measurable.comp (measurable_sub_const y), C * exp (c * ‖y‖), c, hc, fun x => ?_⟩
  --> x : V  ⊢ |f (x - y)| ≤ C * rexp (c * ‖y‖) * rexp (-c * ‖x‖)
  grw [le 0, mul_assoc, ← exp_add]
  --> ⊢ C * rexp (-c * ‖x - y‖) ≤ C * rexp (c * ‖y‖ + -c * ‖x‖)
  gcongr
  --> ⊢ -c * ‖x - y‖ ≤ c * ‖y‖ + -c * ‖x‖
  linear_combination c * norm_sub_norm_le x y

/-- A bounded function of compact support decays exponentially. -/
theorem abs_le_exp_of_support {x C L r : ℝ} (hC : |x| ≤ C) (hL : x ≠ 0 → r ≤ L) :
    |x| ≤ C * Real.exp L * Real.exp (-1 * r) := by
  have hC0 := (abs_nonneg _).trans hC
  --> hC0 : 0 ≤ C
  obtain rfl | h := eq_or_ne x 0
  --> hC : |0| ≤ C;  hL : 0 ≠ 0 → r ≤ L  ⊢ |0| ≤ C * rexp L * rexp (-1 * r)
  · exact abs_zero.trans_le (by positivity)
  --> h : x ≠ 0
  · grw [hC, ← hL h]
    --> ⊢ C ≤ C * rexp r * rexp (-1 * r)
    simp [Real.exp_neg]

/-- A multiplier decays once it is cut off outside a ball. -/
theorem IsMultiplier.cutoff [OpensMeasurableSpace V] (h : IsMultiplier w) (R : ℝ) :
    Decays fun x => if ‖x‖ ≤ R then w x else 0 :=
  have ⟨C, le⟩ := h.bounded
  ⟨.ite (measurable_norm measurableSet_Iic) h.measurable measurable_const, _, 1, one_pos,
    fun x => abs_le_exp_of_support (C := C) (L := R) (by grind [le x]) (by grind)⟩

/-! ### Limits and integrals -/

/-- If uniformly bounded functions converge pointwise, then their products with a decaying function
converge under a common exponential bound. -/
theorem Decays.converges_mul {F : ℕ → V → ℝ} {D : ℝ} (hg : Decays g) (hF : ∀ m, Measurable (F m))
    (hD : ∀ m x, |F m x| ≤ D) (h : ∀ x, Tendsto (F · x) atTop (𝓝 (f x))) :
    Converges (fun m x => F m x * g x) fun x => f x * g x :=
  have ⟨C, hC, c, hc, le⟩ := hg.converges.le_exp
  ⟨fun m => (hF m).mul hg.measurable,
    ⟨D * C, mul_nonneg ((abs_nonneg _).trans (hD 0 0)) hC, c, hc,
      fun m x => by grw [abs_mul, le 0, hD, mul_assoc]⟩,
    fun x => (h x).mul_const _⟩

/-- A decaying function is the limit of its restrictions to the sets where `g ≤ m`. -/
theorem Decays.converges_cutoff (hf : Decays f) (g : V → ℝ) (hg : Measurable g := by fun_prop) :
    Converges (fun m x => if g x ≤ m then f x else 0) f := by
  simpa using hf.converges_mul (F := fun m x => if g x ≤ m then 1 else 0) (f := 1) (D := 1)
    (fun m => .ite (hg measurableSet_Iic) measurable_const measurable_const) (by grind) fun x =>
      tendsto_const_nhds.congr' ((tendsto_natCast_atTop_atTop.eventually_ge_atTop (g x)).mono
        fun m hm => (ite_eq_left hm).symm)

/-- A decaying function of two variables has a decaying bound that depends only on the second. -/
theorem Decays.exists_le [NormedAddCommGroup U] [OpensMeasurableSpace V] {f : U × V → ℝ}
    (h : Decays f) : ∃ g, Decays g ∧ ∀ x y, |f (x, y)| ≤ g y :=
  have ⟨C, pos, c, hc, le⟩ := h.converges.le_exp
  ⟨fun y => C * exp (-c * ‖y‖), .const_mul ⟨by fun_prop, 1, c, hc, by simp⟩ C,
    fun x y => by grw [le 0, neg_mul, ← norm_snd_le, ← neg_mul]⟩

theorem Decays.continuous_integral {f : V × Space → ℝ} (h : Decays f)
    (hf : Continuous f := by fun_prop) : Continuous fun x => ∫ p, f (x, p) :=
  have ⟨_, hg, le⟩ := h.exists_le
  continuous_of_dominated (fun x => (h.slice x).integrable.1) (fun x => .of_forall (le x))
    hg.integrable (.of_forall fun _ => by fun_prop)

/-- A decaying function is integrable for every product of temperate measures. -/
theorem Decays.integrable_prod [OpensMeasurableSpace V] {f : V × Space → ℝ} (hf : Decays f)
    (μ : Measure V) [μ.HasTemperateGrowth] : Integrable f (μ.prod volume) :=
  (integrable_prod_iff hf.measurable.aestronglyMeasurable).2
    ⟨.of_forall fun x => (hf.slice x).integrable, hf.abs.integral.integrable⟩

/-- Fubini's theorem. -/
theorem Decays.hasIntegral_swap [OpensMeasurableSpace V] {f : V × Space → ℝ} (hf : Decays f)
    (μ : Measure V := by volume_tac) [SFinite μ] [μ.HasTemperateGrowth] :
    HasIntegral (fun r => ∫ p, f (p, r) ∂μ) (∫ p, (∫ r, f (p, r)) ∂μ) :=
  have both := hf.integrable_prod μ
  ⟨both.integral_prod_right, (integral_integral_swap (f := f.curry) both).symm⟩

end Decay

/-! ### Functions of three momenta -/

/-- Three momenta. They describe a collision of two electrons, since conservation fixes the
fourth. -/
abbrev Triple := Space × Space × Space

instance : (volume : Measure (Space × Space)).IsAddHaarMeasure :=
  Measure.prod.instIsAddHaarMeasure ..

instance : (volume : Measure Triple).IsAddHaarMeasure := Measure.prod.instIsAddHaarMeasure ..

theorem Decays.hasIntegral {V : Type*} [MeasureSpace V] [NormedAddCommGroup V]
    [OpensMeasurableSpace V] [(volume : Measure V).HasTemperateGrowth] {f : V → ℝ} (h : Decays f) :
    HasIntegral f (∫ x, f x) :=
  ⟨h.integrable, rfl⟩

theorem Decays.iterated {f : Triple → ℝ} (h : Decays f) :
    HasIntegral f (∫ a, ∫ b, ∫ c, f (a, b, c)) :=
  h.hasIntegral.congr (fun _ => rfl)
    (h.hasIntegral.fubini.congr (fun a => (h.slice a).hasIntegral.fubini.eq) rfl).eq

/-- Some decaying orbital is normalised. We use it to add a dummy variable to an integral. -/
theorem exists_decays_normalised :
    ∃ g : Space → ℝ, Decays g ∧ ∫ p, g p * g p = 1 ∧ Continuous g := by
  have h := Decays.gaussian (V := Space) one_pos
  --> h : Decays fun x => rexp (-1 * ‖x‖ ^ 2)
  have pos := integral_exp_pos h.hasIntegral.integrable
  --> pos : 0 < ∫ (x : Space), rexp (-1 * ‖x‖ ^ 2)
  refine ⟨_, (h.const_mul (∫ p : Space, exp (-1 * ‖p‖ ^ 2))⁻¹).sqrt, ?_, by fun_prop⟩
  --> ⊢ ∫ (p : Space), √((∫ (p : Space), rexp (-1 * ‖p‖ ^ 2))⁻¹ * rexp (-1 * ‖p‖ ^ 2)) * √((∫ (p : Space), rexp (-1 * ‖p‖ ^ 2))⁻¹ * rexp (-1 * ‖p‖ ^ 2)) = 1
  simp (disch := positivity) only [mul_self_sqrt, integral_const_mul, inv_mul_cancel₀]

/-- A linear involution preserves the volume, because its determinant is `±1`. -/
theorem measurePreserving_of_involutive {E : Type*} [NormedAddCommGroup E] [NormedSpace ℝ E]
    [FiniteDimensional ℝ E] [MeasurableSpace E] [BorelSpace E] {μ : Measure E} [μ.IsAddHaarMeasure]
    (T : E →ₗ[ℝ] E) (inv : Function.Involutive T) : MeasurePreserving T μ μ := by
  have det : T.det * T.det = 1 := by rw [← map_mul, show T * T = 1 from LinearMap.ext inv, map_one]
  refine ⟨T.continuous_of_finiteDimensional.measurable, ?_⟩
  --> ⊢ Measure.map (⇑T) μ = μ
  rw [Measure.map_linearMap_addHaar_eq_smul_addHaar _ (left_ne_zero_of_mul_eq_one det)]
  --> ⊢ ENNReal.ofReal |(LinearMap.det T)⁻¹| • μ = μ
  obtain h | h := mul_self_eq_one_iff.1 det <;> simp [h]

/-- An integral is unchanged by a linear involution `L`, whose determinant must be `±1`. If `L` just
swaps two momenta, the default tactics prove both hypotheses. -/
theorem HasIntegral.comp {f : Triple → ℝ} {a : ℝ} (h : HasIntegral f a) (L : Triple → Triple)
    (inv : L.Involutive := by exact fun _ => rfl) (hL : IsSubstitution L := by substitution) :
    HasIntegral (fun k => f (L k)) a := by
  have zero : L 0 = 0 := by simpa using hL.linear 1 0 0
  let T : Triple →ₗ[ℝ] Triple := ⟨⟨L, by simpa only [one_smul] using hL.linear 1⟩,
    fun r x => by simpa [zero] using hL.linear r x 0⟩
  exact h.map (L := T) (measurePreserving_of_involutive T inv)

end Jellium

end Jellium.Math.Decaying.Multiplier

section Jellium.Math.Decaying.Baire

/-!
# From continuous kernels to all kernels

Every measurable function is reached from the continuous ones by taking pointwise limits again and
again. So a property that survives dominated convergence holds for all decaying functions, as soon
as it holds for the continuous ones.

We need this because the weak limit of the samples sees only continuous kernels, while our gaps and
shifts are step functions. Approximation almost everywhere would depend on the measure, but these
induction principles (`IsMultiplier.induction`, `Decays.induction`) work for all measures at once.
-/

open MeasureTheory Real Filter Topology

namespace Jellium

variable {X : Type*} [TopologicalSpace X] {f g : X → ℝ}

/-- The closure of the continuous functions under pointwise limits. -/
inductive IsBaire : (X → ℝ) → Prop
  | continuous {f : X → ℝ} : Continuous f → IsBaire f
  | limit {F : ℕ → X → ℝ} {f : X → ℝ} :
    (∀ m, IsBaire (F m)) → (∀ x, Tendsto (F · x) atTop (𝓝 (f x))) → IsBaire f

theorem IsBaire.add_mul (hf : IsBaire f) (c : ℝ) (hg : IsBaire g) :
    IsBaire fun x => f x + c * g x := by
  induction hf with
  --> F✝ : ℕ → X → ℝ;  a✝ : ∀ (m : ℕ), IsBaire (F✝ m)
  --> h : ∀ (x : X), Tendsto (fun x_1 => F✝ x_1 x) atTop (𝓝 (f✝ x))
  --> ih : ∀ (m : ℕ), IsBaire fun x => F✝ m x + c * g x  ⊢ IsBaire fun x => f✝ x + c * g x
  | limit _ h ih => exact .limit ih fun x => (h x).add_const _
  | continuous hf =>
    --> hf : Continuous[inst✝, _] f✝  ⊢ IsBaire fun x => f✝ x + c * g x
    induction hg with
    --> hf : Continuous[inst✝, _] f✝¹;  F✝ : ℕ → X → ℝ;  a✝ : ∀ (m : ℕ), IsBaire (F✝ m)
    --> h : ∀ (x : X), Tendsto (fun x_1 => F✝ x_1 x) atTop (𝓝 (f✝ x))
    --> ih : ∀ (m : ℕ), IsBaire fun x => f✝¹ x + c * F✝ m x  ⊢ IsBaire fun x => f✝¹ x + c * f✝ x
    | limit _ h ih => exact .limit ih fun x => ((h x).const_mul c).const_add _
    --> hf : Continuous[inst✝, _] f✝¹;  hg : Continuous[inst✝, _] f✝  ⊢ IsBaire fun x => f✝¹ x + c * f✝ x
    | continuous hg => exact .continuous (by fun_prop)

variable [TopologicalSpace.MetrizableSpace X] [MeasurableSpace X] [BorelSpace X]

/-- Repeated limits of continuous functions reach the indicator of every measurable set. -/
theorem isBaire_indicator {s : Set X} (hs : MeasurableSet s) : IsBaire (s.indicator 1) := by
  have hcompl {s : Set X} (h : IsBaire (s.indicator 1)) : IsBaire (sᶜ.indicator 1) := by
    simpa [Set.indicator_compl] using! (IsBaire.continuous continuous_one).add_mul (-1) h
  induction s, hs using MeasurableSet.induction_on_open with
  -- The complement is closed, so its indicator is a limit of continuous functions.
  | isOpen s hs =>
    --> hs : IsOpen[inst✝³] s
    refine compl_compl s ▸ hcompl (.limit (F := fun m x => hs.isClosed_compl.apprSeq m x)
      (fun m => .continuous (by fun_prop)) fun x => ?_)
    --> x : X  ⊢ Tendsto (fun x_1 => ↑((⋯.apprSeq x_1) x)) atTop (𝓝 (sᶜ.indicator 1 x))
    simpa only [NNReal.coe_indicator] using! NNReal.tendsto_coe.2
      (tendsto_pi_nhds.1 (HasOuterApproxClosed.tendsto_apprSeq hs.isClosed_compl) x)
  --> ht✝ : MeasurableSet t✝;  h : IsBaire (t✝.indicator 1)  ⊢ IsBaire (t✝ᶜ.indicator 1)
  | compl _ _ h => exact hcompl h
  -- A disjoint union is the limit of its partial sums.
  | iUnion s hd _ h =>
    --> s : ℕ → Set X;  hd : Pairwise (Function.onFun Disjoint s);  hf✝ : ∀ (i : ℕ), MeasurableSet (s i)
    --> h : ∀ (i : ℕ), IsBaire ((s i).indicator 1)  ⊢ IsBaire ((⋃ i, s i).indicator 1)
    refine .limit (fun m => ?_) fun x =>
      ((tendsto_indicator_biUnion_finset s 1 x).comp tendsto_finset_range).mono_right
        (pure_le_nhds _)
    --> m : ℕ  ⊢ IsBaire fun x => ((fun n => (⋃ i ∈ n, s i).indicator 1 x) ∘ Finset.range) m
    simp only [Finset.indicator_biUnion_apply _ _ (hd.set_pairwise _)]
    --> ⊢ IsBaire fun x => ((fun n => ∑ i ∈ n, (s i).indicator 1 x) ∘ Finset.range) m
    induction m with
    --> ⊢ IsBaire fun x => ((fun n => ∑ i ∈ n, (s i).indicator 1 x) ∘ Finset.range) 0
    | zero => exact .continuous continuous_zero
    --> ih : IsBaire fun x => ((fun n => ∑ i ∈ n, (s i).indicator 1 x) ∘ Finset.range) m
    --> ⊢ IsBaire fun x => ((fun n => ∑ i ∈ n, (s i).indicator 1 x) ∘ Finset.range) (m + 1)
    | succ m ih => simpa [Finset.sum_range_succ] using ih.add_mul 1 (h m)

theorem isBaire_of_measurable (hf : Measurable f) : IsBaire f := by
  refine StronglyMeasurable.induction (P := fun f _ => IsBaire f) (fun c s hs => ?_)
    (fun _ _ _ _ _ _ hf hg => by simpa using! hf.add_mul 1 hg) (fun _ _ _ _ => .limit) f
    hf.stronglyMeasurable
  --> c : ℝ;  s : Set X;  hs : MeasurableSet s  ⊢ IsBaire (s.indicator fun x => c)
  simpa [Set.indicator] using! (IsBaire.continuous continuous_zero).add_mul c (isBaire_indicator hs)

/-- A property holds for all bounded measurable functions, if it holds for the continuous ones and
survives bounded convergence. -/
@[elab_as_elim]
theorem IsMultiplier.induction {P : (X → ℝ) → Prop} (hf : IsMultiplier f)
    (base : ∀ f, IsMultiplier f → Continuous f → P f)
    (limit : ∀ (F : ℕ → X → ℝ) (f : X → ℝ) C, (∀ m, Measurable (F m)) → (∀ m x, |F m x| ≤ C) →
      (∀ x, Tendsto (F · x) atTop (𝓝 (f x))) → (∀ m, P (F m)) → P f) : P f := by
  obtain ⟨hf, C, le⟩ := hf
  -- The functions that lead to `f` may be unbounded, so we clip them all.
  --> hf : Measurable f;  C : ℝ;  le : ∀ (x : X), |f x| ≤ C
  let clip (y : ℝ) := max (-C) (min C y)
  have hc : Continuous clip := by fun_prop
  have small (y) : |clip y| ≤ |C| := by grind
  suffices ∀ f : X → ℝ, IsBaire f → Measurable f ∧ P (clip ∘ f) by
    --> this : ∀ (f : X → ℝ), IsBaire f → Measurable f ∧ P (clip ∘ f)
    convert (this f (isBaire_of_measurable hf)).2
    --> ⊢ f = clip ∘ f
    exact funext fun x => by grind [le x]
  intro f hf
  --> hf✝ : Measurable f✝;  le : ∀ (x : X), |f✝ x| ≤ C;  hf : IsBaire f
  induction hf with
  --> hf : Measurable f✝¹;  le : ∀ (x : X), |f✝¹ x| ≤ C;  h : Continuous[inst✝³, _] f✝
  --> ⊢ Measurable f✝ ∧ P (clip ∘ f✝)
  | continuous h => exact ⟨h.measurable, base _ ⟨by fun_prop, _, fun _ => small _⟩ (hc.comp h)⟩
  | limit _ h ih =>
    --> hf : Measurable f✝¹;  le : ∀ (x : X), |f✝¹ x| ≤ C;  F✝ : ℕ → X → ℝ;  a✝ : ∀ (m : ℕ), IsBaire (F✝ m)
    --> h : ∀ (x : X), Tendsto (fun x_1 => F✝ x_1 x) atTop (𝓝 (f✝ x))
    --> ih : ∀ (m : ℕ), Measurable (F✝ m) ∧ P (clip ∘ F✝ m)  ⊢ Measurable f✝ ∧ P (clip ∘ f✝)
    exact ⟨measurable_of_tendsto_metrizable (fun m => (ih m).1) (tendsto_pi_nhds.2 h),
      limit _ _ _ (fun m => hc.measurable.comp (ih m).1) (fun _ _ => small _)
        (fun x => (hc.tendsto _).comp (h x)) fun m => (ih m).2⟩

variable {α U V W : Type*} [NormedAddCommGroup U] [MeasurableSpace U] [NormedAddCommGroup V]
  [MeasurableSpace V] [NormedAddCommGroup W] [MeasurableSpace W]

/-- A property holds for all decaying functions, if it holds for the continuous ones and survives
convergence under a common exponential bound. -/
@[elab_as_elim]
theorem Decays.induction [BorelSpace V] {P : (V → ℝ) → Prop} {f} (hf : Decays f)
    (base : ∀ f, Decays f → Continuous f → P f)
    (limit : ∀ F f, Converges F f → (∀ m, P (F m)) → P f) : P f := by
  obtain ⟨hf, C, c, hc, le⟩ := hf
  --> hf : Measurable f;  C c : ℝ;  hc : c > 0;  le : ∀ (x : V), |f x| ≤ C * rexp (-c * ‖x‖)
  let e (x : V) := exp (-c * ‖x‖)
  have he : Decays e := ⟨by fun_prop, 1, c, hc, by simp [e]⟩
  suffices P fun x => f x / e x * e x by simpa [e] using this
  exact IsMultiplier.induction (P := fun g => P fun x => g x * e x) (f := fun x => f x / e x)
    ⟨hf.div he.measurable, C, fun x => by grw [abs_div, abs_exp, div_le_iff₀ (exp_pos _), le]⟩
    (fun g hg _ => base _ (hg.mul he) (by fun_prop))
    fun _ _ _ hF le h => limit _ _ (he.converges_mul hF le h)

/-- A test function for our weak limits: it is continuous, and decays exponentially. -/
structure IsTest (f : V → ℝ) : Prop extends Decays f where
  continuous : Continuous f

theorem IsTest.of_support [BorelSpace V] {f : V → ℝ} (compact : HasCompactSupport f)
    (hf : Continuous f := by fun_prop) : IsTest f :=
  have ⟨R, le⟩ := compact.isCompact.isBounded.exists_norm_le
  ⟨(IsMultiplier.cutoff ⟨hf.measurable, hf.bounded_above_of_compact_support compact⟩ R).congr
    fun x => by grind [le x, image_eq_zero_of_notMem_tsupport], hf⟩

/-- `Decays.induction`, for finitely many functions at once. -/
theorem Decays.induction_pi [BorelSpace V] [Fintype α] {P : (α → V → ℝ) → Prop} {f}
    (hf : ∀ a, Decays (f a)) (base : ∀ f, (∀ a, IsTest (f a)) → P f)
    (limit : ∀ (F : ℕ → α → V → ℝ) f, (∀ a, Converges (F · a) (f a)) → (∀ m, P (F m)) → P f) :
    P f := by
  classical
  suffices ∀ s : Finset α, (∀ a ∉ s, Continuous (f a)) → P f from this .univ (by simp)
  intro s rest
  --> s : Finset α
  --> rest : ∀ a ∉ s, Continuous[PseudoMetricSpace.toUniformSpace.toTopologicalSpace, _] (f a)
  induction s using Finset.induction generalizing f with
  --> rest : ∀ a ∉ ∅, Continuous[PseudoMetricSpace.toUniformSpace.toTopologicalSpace, _] (f a)
  | empty => exact base f fun a => ⟨hf a, rest a (by simp)⟩
  | insert a s _ ih =>
    --> a : α;  a✝ : a ∉ s
    --> ih : ∀ {f : α → V → ℝ}, (∀ (a : α), Decays (f a)) → (∀ a ∉ s, Continuous[PseudoMetricSpace.toUniformSpace.toTopologicalSpace, _] (f a)) → P f
    --> rest : ∀ a_1 ∉ insert a s, Continuous[PseudoMetricSpace.toUniformSpace.toTopologicalSpace, _] (f a_1)
    rw [← Function.update_eq_self a f]
    --> ⊢ P (Function.update f a (f a))
    refine (hf a).induction (fun _ _ _ => ih (by grind) (by grind))
      fun _ _ h => limit _ _ fun b => ?_
    --> x✝¹ : ℕ → V → ℝ;  x✝ : V → ℝ;  h : Converges x✝¹ x✝;  b : α
    --> ⊢ Converges (fun x => Function.update f a (x✝¹ x) b) (Function.update f a x✝ b)
    by_cases eq : b = a <;> simp [eq, h, (hf b).converges]

/-! ### Expressions in several functions

To use this induction, we need that an expression preserves both continuity and convergence. We
prove the two at once, by following its structure.
-/

/-- The functions `F m` converge to `f` under a common exponential bound, and if `c` holds, they are
continuous. -/
structure Approaches (c : Prop) (F : ℕ → V → ℝ) (f : V → ℝ) : Prop extends Converges F f where
  continuous : c → ∀ m, Continuous (F m)

variable {c : Prop} {F G : ℕ → V → ℝ} {f g : V → ℝ}

theorem IsTest.zero : IsTest fun _ : V => 0 := ⟨.zero, continuous_const⟩

theorem IsTest.approaches (h : IsTest f) : Approaches c (fun _ => f) f :=
  ⟨h.converges, fun _ _ => h.continuous⟩

theorem Decays.approaches (h : Decays f) : Approaches False (fun _ => f) f := ⟨h.converges, nofun⟩

namespace Approaches

theorem isTest (h : Approaches True F f) (m : ℕ) : IsTest (F m) :=
  ⟨h.decays_apply m, h.continuous trivial m⟩

theorem add (hf : Approaches c F f) (hg : Approaches c G g) :
    Approaches c (fun m x => F m x + G m x) fun x => f x + g x :=
  ⟨hf.1.add hg.1, fun h m => (hf.continuous h m).add (hg.continuous h m)⟩

theorem sub (hf : Approaches c F f) (hg : Approaches c G g) :
    Approaches c (fun m x => F m x - G m x) fun x => f x - g x :=
  ⟨hf.1.sub hg.1, fun h m => (hf.continuous h m).sub (hg.continuous h m)⟩

theorem const_mul (hf : Approaches c F f) (r : ℝ) :
    Approaches c (fun m x => r * F m x) fun x => r * f x :=
  ⟨hf.1.const_mul r, fun h m => (hf.continuous h m).const_mul r⟩

theorem sum {F : α → ℕ → V → ℝ} {f : α → V → ℝ} {s : Finset α} (h : ∀ a, Approaches c (F a) (f a)) :
    Approaches c (fun m x => ∑ a ∈ s, F a m x) fun x => ∑ a ∈ s, f a x := by
  induction s using Finset.cons_induction with
  --> ⊢ Approaches c (fun m x => ∑ a ∈ ∅, F a m x) fun x => ∑ a ∈ ∅, f a x
  | empty => exact IsTest.zero.approaches
  --> a : α;  h✝ : a ∉ s;  ih : Approaches c (fun m x => ∑ a ∈ s, F a m x) fun x => ∑ a ∈ s, f a x
  --> ⊢ Approaches c (fun m x => ∑ a ∈ Finset.cons a s h✝, F a m x) fun x => ∑ a ∈ Finset.cons a s h✝, f a x
  | cons a s _ ih => simpa only [Finset.sum_cons] using (h a).add ih

theorem mul_prod {G : ℕ → W → ℝ} {g : W → ℝ} (hf : Approaches c F f) (hg : Approaches c G g) :
    Approaches c (fun m (x : V × W) => F m x.1 * G m x.2) fun x => f x.1 * g x.2 :=
  ⟨hf.1.mul_prod hg.1, fun h m => (hf.continuous h m).fst'.mul (hg.continuous h m).snd'⟩

theorem comp [NormedSpace ℝ U] [FiniteDimensional ℝ U] [BorelSpace U] [NormedSpace ℝ V]
    [BorelSpace V] (hf : Approaches c F f) (L : U → V) (hL : IsSubstitution L := by substitution)
    (continuous : Continuous L := by fun_prop) :
    Approaches c (fun m x => F m (L x)) fun x => f (L x) :=
  ⟨hf.1.comp L hL, fun h m => (hf.continuous h m).comp continuous⟩

theorem integral {F : ℕ → V × Space → ℝ} {f : V × Space → ℝ} (hf : Approaches c F f) :
    Approaches c (fun m x => ∫ p, F m (x, p)) fun x => ∫ p, f (x, p) :=
  ⟨hf.1.integral, fun h m => (hf.decays_apply m).continuous_integral (hf.continuous h m)⟩

end Approaches

end Jellium

end Jellium.Math.Decaying.Baire

section Jellium.Math.Decaying.L2Norm

/-!
# The `L²` norm of a function

The `l2Norm` of a decaying function is also called its *size*. For a kernel, that is the norm of
Hilbert and Schmidt. We keep functions, and not their classes in Mathlib's `Lp`, because we also
need a kernel on sets of measure zero, such as a single transfer. The bound `L2NormLE f r` includes
the decay of `f`, so its rules need no conditions of integrability.
-/

open Finset MeasureTheory Real
open scoped Shortcuts

noncomputable section

namespace Jellium

variable {V : Type*} [MeasureSpace V] {f g : V → ℝ} {a b : ℝ}

/-- The norm in `L²`. -/
def l2Norm (f : V → ℝ) : ℝ := √(∫ x, f x ^ 2)

theorem l2Norm_nonneg (f : V → ℝ) : 0 ≤ l2Norm f := sqrt_nonneg _

theorem l2Norm_sq (f : V → ℝ) : l2Norm f ^ 2 = ∫ x, f x ^ 2 := sq_sqrt (by positivity)

theorem l2Norm_const_mul (c : ℝ) (f : V → ℝ) : l2Norm (c * f ·) = |c| * l2Norm f := by
  simp only [l2Norm, mul_pow, integral_const_mul, sqrt_mul (sq_nonneg c), sqrt_sq_eq_abs]

/-- The integral of a radial function. -/
theorem integral_radial (f : ℝ → ℝ) : ∫ x : Space, f ‖x‖ = ∫ r in .Ioi 0, 4 * π * r ^ 2 * f r := by
  simp [integral_fun_norm_addHaar, Measure.real, mul_assoc, integral_const_mul,
    ENNReal.toReal_ofReal (show 0 ≤ π * 4 / 3 by positivity)]
  --> ⊢ 3 * (π * 4 / 3 * ∫ (y : ℝ) in Set.Ioi 0, y ^ 2 * f y) = 4 * (π * ∫ (a : ℝ) in Set.Ioi 0, a ^ 2 * f a)
  ring

/-- `f` is invariant under rotations and reflections. -/
def IsRadial {α : Type*} (f : Space → α) : Prop := ∀ (Q : Space ≃ₗᵢ[ℝ] Space) x, f (Q x) = f x

theorem IsRadial.eq_of_norm_eq {u : Space → ℝ} (h : IsRadial u) {p q : Space}
    (same : ‖p‖ = ‖q‖) : u p = u q := by
  rw [← Submodule.reflection_sub same, h]

variable [NormedAddCommGroup V]

/-- `f` decays, and its size is at most `r`. -/
def L2NormLE (f : V → ℝ) (r : ℝ) : Prop := Decays f ∧ l2Norm f ≤ r

theorem L2NormLE.mono (h : L2NormLE f a) (le : a ≤ b) : L2NormLE f b := ⟨h.1, h.2.trans le⟩

theorem L2NormLE.congr (h : L2NormLE f a) (eq : ∀ x, g x = f x) (le : a ≤ b) : L2NormLE g b :=
  funext eq ▸ h.mono le

theorem L2NormLE.nonneg (h : L2NormLE f a) : 0 ≤ a := (l2Norm_nonneg f).trans h.2

theorem L2NormLE.sq_le (h : L2NormLE f a) : ∫ x, f x ^ 2 ≤ a ^ 2 := (sqrt_le_left h.nonneg).1 h.2

theorem L2NormLE.const_mul (h : L2NormLE f a) (c : ℝ) (hc : 0 ≤ c := by positivity) :
    L2NormLE (c * f ·) (c * a) :=
  ⟨h.1.const_mul c, by grw [l2Norm_const_mul, h.2, abs_of_nonneg hc]⟩

theorem L2NormLE.abs (h : L2NormLE f a) : L2NormLE (|f ·|) a :=
  ⟨h.1.abs, by simpa [l2Norm] using h.2⟩

theorem L2NormLE.prod [SFinite (volume : Measure V)] {f : Space → ℝ} (hf : L2NormLE f a)
    (hg : L2NormLE g b) : L2NormLE (fun x : Space × V => f x.1 * g x.2) (a * b) := by
  refine ⟨hf.1.mul_prod hg.1, (sqrt_le_left (mul_nonneg hf.nonneg hg.nonneg)).2 ?_⟩
  --> ⊢ ∫ (x : Space × V), (fun x => f x.1 * g x.2) x ^ 2 ≤ (a * b) ^ 2
  simp only [mul_pow]
  --> ⊢ ∫ (x : Space × V), f x.1 ^ 2 * g x.2 ^ 2 ≤ a ^ 2 * b ^ 2
  grw [Measure.volume_eq_prod, integral_prod_mul (f · ^ 2) (g · ^ 2), hf.sq_le, hg.sq_le]

variable [OpensMeasurableSpace V] [(volume : Measure V).HasTemperateGrowth]

namespace Decays

/-- The inequality of Cauchy and Schwarz. -/
theorem abs_integral_le (hf : Decays f) (hg : Decays g) : |∫ x, f x * g x| ≤ l2Norm f * l2Norm g :=
  (hf.mul hg).hasIntegral.abs_le hf.sq.hasIntegral hg.sq.hasIntegral

theorem integral_prod [SFinite (volume : Measure V)] {f : V × Space → ℝ} (h : Decays f) :
    ∫ x, f x = ∫ x, ∫ y, f (x, y) :=
  MeasureTheory.integral_prod f (h.integrable_prod _)

end Decays

theorem L2NormLE.integral_mul_le (hf : L2NormLE f a) (hg : L2NormLE g b) : ∫ x, f x * g x ≤ a * b :=
  (le_of_abs_le (hf.1.abs_integral_le hg.1)).trans
    (mul_le_mul hf.2 hg.2 (l2Norm_nonneg g) hf.nonneg)

/-- The triangle inequality. -/
theorem L2NormLE.add (hf : L2NormLE f a) (hg : L2NormLE g b) :
    L2NormLE (fun x => f x + g x) (a + b) := by
  refine ⟨hf.1.add hg.1, (sqrt_le_left (add_nonneg hf.nonneg hg.nonneg)).2 ?_⟩
  --> ⊢ ∫ (x : V), (fun x => f x + g x) x ^ 2 ≤ (a + b) ^ 2
  simp only [add_sq, mul_assoc]
  --> ⊢ ∫ (x : V), f x ^ 2 + 2 * (f x * g x) + g x ^ 2 ≤ a ^ 2 + 2 * (a * b) + b ^ 2
  grw [((hf.1.sq.hasIntegral.add ((hf.1.mul hg.1).hasIntegral.const_mul 2)).add
      hg.1.sq.hasIntegral).eq,
    hf.sq_le, hg.sq_le, hf.integral_mul_le hg]

theorem L2NormLE.sub (hf : L2NormLE f a) (hg : L2NormLE g b) :
    L2NormLE (fun x => f x - g x) (a + b) := by
  simpa [sub_eq_add_neg] using hf.add (b := b) ⟨hg.1.const_mul (-1), by simpa [l2Norm] using hg.2⟩

end Jellium

end

end Jellium.Math.Decaying.L2Norm

section Jellium.Math.Decaying.Strips

/-!
# Real functions that continue to a strip

If we know how large such a function gets off the real line, then a few values determine it. Equally
spaced ones give its integral with an exponentially small error (`InStrip.midpoint`), and three
close ones enclose it (`InStrip.abs_sub_le`).

`InStrip` is `Math.Strip` for real functions, with a bound that depends only on the real part. Its
rules let us bound a function by following its formula, without ever writing down the continuation.
-/

open Finset MeasureTheory Real Jellium.Math
open scoped RealInnerProductSpace Shortcuts

noncomputable section

namespace Jellium

variable {V : Type*} [MeasureSpace V] {Y M M' a c : ℝ} {b b' f g : ℝ → ℝ}

/-- `f` continues analytically to the distance `Y` from each real `x`, where it is at most `b x`. -/
def InStrip (Y : ℝ) (b f : ℝ → ℝ) : Prop := Strip Y (b ·.re) (f ·)

theorem inStrip_const (hY : 0 < Y) (h : |c| ≤ M) : InStrip Y (fun _ => M) fun _ => c :=
  Strip.const hY (by simpa)

/-- The growth of a Gaussian along a complex line. -/
theorem inStrip_gaussian (hY : 0 < Y) (hc : 0 ≤ c) (p e : Space) :
    InStrip Y (fun t => exp (c * (‖e‖ * Y) ^ 2) * exp (-c * ‖p + t • e‖ ^ 2))
      fun t => exp (-c * ‖p + t • e‖ ^ 2) := by
  simp only [norm_add_sq_real, real_inner_smul_right, norm_smul, mul_pow, norm_eq_abs, sq_abs]
  --> ⊢ InStrip Y (fun t => rexp (c * (‖e‖ ^ 2 * Y ^ 2)) * rexp (-c * (‖p‖ ^ 2 + 2 * (t * ⟪p, e⟫) + t ^ 2 * ‖e‖ ^ 2))) fun t => rexp (-c * (‖p‖ ^ 2 + 2 * (t * ⟪p, e⟫) + t ^ 2 * ‖e‖ ^ 2))
  refine .of_entire (g := fun z => .exp (-c * (‖p‖ ^ 2 + 2 * (z * ⟪p, e⟫) + z ^ 2 * ‖e‖ ^ 2))) hY
    (by fun_prop) (by simp) fun z hz => ?_
  --> z : ℂ;  hz : |z.im| < Y
  --> ⊢ ‖Complex.exp (-↑c * (↑‖p‖ ^ 2 + 2 * (z * ↑⟪p, e⟫) + z ^ 2 * ↑‖e‖ ^ 2))‖ ≤ … z.re
  dsimp only
  --> ⊢ … ≤ rexp (c * (‖e‖ ^ 2 * Y ^ 2)) * rexp (-c * (‖p‖ ^ 2 + 2 * (z.re * ⟪p, e⟫) + z.re ^ 2 * ‖e‖ ^ 2))
  grw [← hz, sq_abs, Complex.norm_exp, ← exp_add]
  --> ⊢ rexp ….re ≤ rexp (c * (‖e‖ ^ 2 * z.im ^ 2) + -c * …)
  exact exp_le_exp.2 (le_of_eq (by simp [sq]; /-> ⊢ -(c * (‖p‖ * ‖p‖ + 2 * (z.re * ⟪p, e⟫) + (z.re * z.re - z.im * z.im) * (‖e‖ * ‖e‖))) = c * (‖e‖ * ‖e‖ * (z.im * z.im)) + -(c * (‖p‖ * ‖p‖ + 2 * (z.re * ⟪p, e⟫) + z.re * z.re * (‖e‖ * ‖e‖))) -/ ring))

/-- A power costs only a little of a Gaussian. -/
theorem inStrip_sq_exp (hY : 0 < Y) :
    InStrip Y (fun x => 100 * (exp (0.01 * Y ^ 2) * exp (0.01 * x ^ 2))) (· ^ 2) :=
  .of_entire (g := (· ^ 2)) hY (by fun_prop) (by simp) fun z hz => by
    --> ⊢ ‖z ^ 2‖ ≤ (fun x => 100 * (rexp (1e-2 * Y ^ 2) * rexp (1e-2 * x ^ 2))) z.re
    dsimp only
    --> ⊢ ‖z ^ 2‖ ≤ 100 * (rexp (1e-2 * Y ^ 2) * rexp (1e-2 * z.re ^ 2))
    grw [← exp_add, ← add_one_le_exp, ← hz, sq_abs, norm_pow, Complex.sq_norm, Complex.normSq_apply]
    --> ⊢ z.re * z.re + z.im * z.im ≤ 100 * (1e-2 * z.im ^ 2 + 1e-2 * z.re ^ 2 + 1)
    linarith

namespace InStrip

theorem sum {ι : Type*} {s : Finset ι} {b f : ι → ℝ → ℝ} (hY : 0 < Y)
    (h : ∀ i ∈ s, InStrip Y (b i) (f i)) :
    InStrip Y (fun x => ∑ i ∈ s, b i x) fun x => ∑ i ∈ s, f i x :=
  (Strip.sum s hY h).congr (by simp)

/-- The bounds may be integrated over a parameter. -/
theorem integral [SFinite (volume : Measure V)] [Zero V] {β F : V → ℝ → ℝ}
    (h : ∀ p, InStrip Y (β p) (F p)) (hF : ∀ t, Measurable (F · t))
    (hβ : ∀ t, ∃ c, HasIntegral (β · t) c ∧ c ≤ b t) (hb : Continuous b := by fun_prop) :
    InStrip Y b fun t => ∫ p, F p t :=
  (Strip.integral (h 0).pos h (hF · |>.complex_ofReal) fun z _ =>
    have ⟨_, h, le⟩ := hβ z.re
    ⟨_, h.integrable, .of_forall fun _ => le_rfl, h.eq.trans_le le⟩).congr fun _ => integral_ofReal

variable (h : InStrip Y b f)
include h

theorem mono (hb : ∀ x, b x ≤ b' x) : InStrip Y b' f := Strip.mono h fun _ _ => hb _

theorem congr (eq : ∀ x, g x = f x) : InStrip Y b g := funext eq ▸ h

theorem abs_le (x : ℝ) : |f x| ≤ b x := by simpa using h.norm_le x

theorem nonneg (x : ℝ) : 0 ≤ b x := (abs_nonneg _).trans (h.abs_le x)

theorem integrable (hb : Integrable b) : Integrable f :=
  hb.mono' (Complex.continuous_re.comp h.continuous).aestronglyMeasurable (.of_forall h.abs_le)

theorem add (h' : InStrip Y b' g) : InStrip Y (fun x => b x + b' x) fun x => f x + g x :=
  (Strip.add h h').congr (by simp)

theorem mul (h' : InStrip Y b' g) : InStrip Y (fun x => b x * b' x) fun x => f x * g x :=
  (Strip.mul h h').congr (by simp)

protected theorem sq : InStrip Y (b · ^ 2) (f · ^ 2) := by simpa only [pow_two] using h.mul h

theorem const_mul (hc : |c| ≤ M) : InStrip Y (M * b ·) (c * f ·) := (inStrip_const h.pos hc).mul h

theorem sub (h' : InStrip Y b' g) : InStrip Y (fun x => b x + b' x) fun x => f x - g x := by
  simpa [sub_eq_add_neg] using h.add (h'.const_mul (le_refl |-1|))

theorem shift (c : ℝ) : InStrip Y (fun x => b (c + x)) fun x => f (c + x) := h.comp_add c

end InStrip

/-! ### Functions with values in `L²` -/

section

variable [NormedAddCommGroup V] {K : V → ℝ → ℝ}

/-- The functions `K · t` continue analytically in `t`, with a size of at most `b t`. -/
structure InStrip₂ (Y : ℝ) (b : ℝ → ℝ) (K : V → ℝ → ℝ) : Prop where
  measurable t : Measurable (K · t)
  /-- Each function `K x` has its own bound in the strip, and these bounds have a size of at most
  `b t`. -/
  bounded : ∃ β : V → ℝ → ℝ, (∀ x, InStrip Y (β x) (K x)) ∧ ∀ t, L2NormLE (β · t) (b t)

theorem InStrip₂.mono (h : InStrip₂ Y b K) (hb : ∀ t, b t ≤ b' t) : InStrip₂ Y b' K :=
  have ⟨β, strip, size⟩ := h.bounded
  ⟨h.measurable, β, strip, fun t => (size t).mono (hb t)⟩

variable [SFinite (volume : Measure V)]

theorem InStrip₂.prod {L : Space → ℝ → ℝ} (hL : InStrip₂ Y b L) (hK : InStrip₂ Y b' K) :
    InStrip₂ Y (fun t => b t * b' t) fun (x : Space × V) t => L x.1 t * K x.2 t :=
  have ⟨_, strip, size⟩ := hL.bounded
  have ⟨_, strip', size'⟩ := hK.bounded
  ⟨fun t => ((hL.measurable t).comp measurable_fst).mul ((hK.measurable t).comp measurable_snd), _,
    fun x => (strip x.1).mul (strip' x.2), fun t => (size t).prod (size' t)⟩

/-- The inequality of Cauchy and Schwarz, in a strip. -/
theorem InStrip₂.integral_mul [OpensMeasurableSpace V] [(volume : Measure V).HasTemperateGrowth]
    {g : V → ℝ} (h : InStrip₂ Y b K) (hg : L2NormLE g M) (hb : Continuous b := by fun_prop) :
    InStrip Y (M * b ·) fun t => ∫ x, g x * K x t :=
  have ⟨_, strip, size⟩ := h.bounded
  .integral (fun x => (strip x).const_mul le_rfl) (fun t => hg.1.measurable.mul (h.measurable t))
    fun t => ⟨_, (hg.abs.1.mul (size t).1).hasIntegral, hg.abs.integral_mul_le (size t)⟩

end

/-! ### Equally spaced nodes -/

/-- The error of the midpoint rule that is due to its spacing `c`, for a function that lies below
`exp (-a * x ^ 2)` in a strip of height `Y`. -/
def aliasing (a Y c : ℝ) : ℝ := √(π / a) * geomTail (2 * π * Y / c) 1

/-- The error of the midpoint rule from leaving out the nodes after the first `J`. -/
def truncationError (a c : ℝ) (J : ℕ) : ℝ := c * geomTail (a * (c * J) * c) J

/-- **The midpoint rule** with the spacing `c` and `J` nodes, for an even function that lies below a
Gaussian. Beyond the nodes we need a bound only on the real line, so its constant `M'` can be much
smaller than `M`. -/
theorem InStrip.midpoint {J : ℕ} (h : InStrip Y (fun x => M * exp (-a * x ^ 2)) f)
    (even : ∀ x, f (-x) = f x) (ha : 0 < a) (hc : 0 < c) (hJ : 0 < J)
    (far : ∀ x ≥ c * J, |f x| ≤ M' * exp (-a * x ^ 2)) :
    |(∫ x in .Ioi 0, f x) - c * ∑ j ∈ range J, f (midNode c j)| ≤
      M * aliasing a Y c + M' * truncationError a c J := by
  have pos := nonneg_of_mul_nonneg_left ((abs_nonneg _).trans (far _ le_rfl)) (exp_pos _)
  --> pos : 0 ≤ M'
  have := h.midpoint_exp (β := fun x => M * exp (-a * x ^ 2)) (σ := a * (c * J)) (C := M') (N := J)
    ((integrable_exp_neg_mul_sq ha).const_mul M) (by simpa) (by positivity) hc fun x hx => by
      --> x : ℝ;  hx : x ≥ c * ↑J  ⊢ ‖↑(f x)‖ ≤ M' * rexp (-(a * (c * ↑J) * x))
      have : 0 ≤ x := le_trans (by positivity) hx
      grw [Complex.norm_real, norm_eq_abs, far x hx, hx.le, neg_mul, sq, mul_assoc]
  --> this : ‖(∫ (x : ℝ) in Set.Ioi 0, ↑(f x)) - ↑c * ∑ n ∈ range J, ↑(f (midNode c n))‖ ≤ (∫ (x : ℝ), M * rexp (-a * x ^ 2)) * geomTail (2 * π * Y / c) 1 + c * (M' * geomTail (a * (c * ↑J) * c) J)
  rw [integral_complex_ofReal, integral_const_mul, integral_gaussian, mul_assoc M,
    mul_left_comm c] at this
  --> this : ‖↑(∫ (x : ℝ) in Set.Ioi 0, f x) - …‖ ≤ M * (√(π / a) * geomTail (2 * π * Y / c) 1) + M' * (c * geomTail (a * (c * ↑J) * c) J)
  exact_mod_cast this

theorem integral_eq_two_mul (even : ∀ x, f (-x) = f x) : ∫ x, f x = 2 * ∫ x in .Ioi 0, f x :=
  .trans (congrArg _ (funext fun x => abs_by_cases (f x = f ·) rfl (even x).symm)) integral_comp_abs

/-- For a positive function, the midpoint rule is at least its first term. -/
theorem InStrip.first_node_le (h : InStrip Y b f) (hb : HasIntegral b M) (even : ∀ x, f (-x) = f x)
    (pos : ∀ x, 0 ≤ f x) (decays : ∀ x, f x * x ^ 2 ≤ M') (hc : 0 < c) :
    c * f (midNode c 0) ≤ (∫ x, f x) / 2 + M * geomTail (2 * π * Y / c) 1 := by
  obtain ⟨summable, rule⟩ := Strip.midpoint (C := M') h hb.integrable (by simpa)
    (fun x => by grw [Complex.norm_of_nonneg (pos x), decays]) hc
  --> summable : Summable fun n => ↑(f (midNode c n))
  --> rule : ‖(∫ (x : ℝ) in Set.Ioi 0, ↑(f x)) - ↑c * ∑' (n : ℕ), ↑(f (midNode c n))‖ ≤ (∫ (x : ℝ), b x) * geomTail (2 * π * Y / c) 1
  rw [hb.eq, integral_complex_ofReal, ← Complex.ofReal_tsum, ← Complex.ofReal_mul,
    ← Complex.ofReal_sub, Complex.norm_real] at rule
  --> rule : ‖(∫ (x : ℝ) in Set.Ioi 0, f x) - c * ∑' (a : ℕ), f (midNode c a)‖ ≤ M * geomTail (2 * π * Y / c) 1
  have first := (Complex.summable_ofReal.1 summable).le_tsum 0 fun _ _ => pos _
  --> first : f (midNode c 0) ≤ ∑' (i : ℕ), f (midNode c i)
  linear_combination neg_le_of_abs_le rule + c * first - integral_eq_two_mul even / 2

theorem gaussian_mul_sq_le (ha : 0 < a) (s x : ℝ) :
    exp (-a * (s + x) ^ 2) * x ^ 2 ≤ 2 / a + 2 * s ^ 2 := by
  grw [neg_mul, exp_neg, inv_mul_le_iff₀ (exp_pos _), ← add_one_le_exp]
  --> ⊢ x ^ 2 ≤ (a * (s + x) ^ 2 + 1) * (2 / a + 2 * s ^ 2)
  field_simp
  --> ⊢ x ^ 2 * a ≤ (a * (s + x) ^ 2 + 1) * 2 * (1 + a * s ^ 2)
  linarith [mul_nonneg ha.le (sq_nonneg (2 * s + x)), sq_nonneg (a * s * (s + x))]

/-- A positive function has no peak that is narrower than the spacing, since we may shift the nodes
so that one of them hits it. -/
theorem InStrip.peak (h : InStrip Y (fun x => M * exp (-a * x ^ 2)) f) (even : ∀ x, f (-x) = f x)
    (pos : ∀ x, 0 ≤ f x) (ha : 0 < a) (hc : 0 < c) (x : ℝ) :
    c * f x ≤ 2 * (∫ x in .Ioi 0, f x) + 2 * M * aliasing a Y c := by
  obtain ⟨s, rfl⟩ : ∃ s, x = s + midNode c 0 := ⟨_, (sub_add_cancel ..).symm⟩
  --> ⊢ c * f (s + midNode c 0) ≤ (2 * ∫ (x : ℝ) in Set.Ioi 0, f x) + 2 * M * aliasing a Y c
  have both {f : ℝ → ℝ} (hf : Integrable f) :
      HasIntegral (fun x => f (s + x) + f (-s + x)) ((∫ x, f x) + ∫ x, f x) :=
    .add ⟨hf.comp_add_left s, integral_add_left_eq_self f s⟩
      ⟨hf.comp_add_left (-s), integral_add_left_eq_self f (-s)⟩
  have bound := (integrable_exp_neg_mul_sq ha).const_mul M
  --> bound : Integrable (fun x => M * rexp (-a * x ^ 2)) volume
  have small (s x : ℝ) : f (s + x) * x ^ 2 ≤ M * (2 / a + 2 * s ^ 2) := by
    have : 0 ≤ M := by simpa using h.nonneg 0
    grw [le_of_abs_le (h.abs_le _), mul_assoc, gaussian_mul_sq_le ha]
  -- Apply the rule to the sum of two shifted copies, which is even again.
  have rule := ((h.shift s).add (h.shift (-s))).first_node_le (both bound :)
    (fun x => by rw [← even (s + x), ← even (-s + x)]; /-> ⊢ f (s + -x) + f (-s + -x) = f (-(s + x)) + f (-(-s + x)) -/ ring_nf)
    (fun _ => add_nonneg (pos _) (pos _))
    (fun x => (add_mul ..).trans_le (add_le_add (small s x) (small (-s) x))) hc
  --> rule : c * (f (s + midNode c 0) + f (-s + midNode c 0)) ≤ (∫ (x : ℝ), f (s + x) + f (-s + x)) / 2 + ((∫ (x : ℝ), M * rexp (-a * x ^ 2)) + ∫ (x : ℝ), M * rexp (-a * x ^ 2)) * geomTail (2 * π * Y / c) 1
  rw [(both (h.integrable bound)).eq, integral_const_mul, integral_gaussian] at rule
  --> rule : … ≤ ((∫ (x : ℝ), f x) + ∫ (x : ℝ), f x) / 2 + (M * √(π / a) + M * √(π / a)) * geomTail (2 * π * Y / c) 1
  rw [aliasing, ← integral_eq_two_mul even]
  --> ⊢ c * f (s + midNode c 0) ≤ (∫ (x : ℝ), f x) + 2 * M * (√(π / a) * geomTail (2 * π * Y / c) 1)
  linear_combination rule + c * pos (-s + midNode c 0)

/-! ### Three close nodes -/

/-- Taylor's theorem. Each division by `t` loses a factor `2 / Y`, by the maximum principle. -/
theorem InStrip.exists_parabola (h : InStrip Y (fun _ => M) f) (a : ℝ) :
    ∃ u v, ∀ t, |t| ≤ c / 2 → |f (a + t) - f a - (t * u + t ^ 2 * v)| ≤ M * (c / Y) ^ 3 := by
  have hY := h.pos
  --> hY : 0 < Y
  have divide {F M} (h : Strip Y (fun _ => M) F) :
      ∃ G, Strip Y (fun _ => 2 * M / Y) G ∧ ∀ t, (F t).re = (F 0).re + t * (G t).re := by
    have := (norm_nonneg _).trans (h.norm_le 0)
    --> this : 0 ≤ M
    obtain ⟨G, hG, eq⟩ := (h.add (.const hY ((norm_neg _).trans_le (h.norm_le 0)))).exists_div
      (fun _ => le_rfl) (add_neg_cancel _)
    --> G : ℝ → ℂ;  hG : Strip Y (fun z => (if ‖z‖ < Y then M + M else M + M) / max Y ‖z‖) G
    --> eq : ∀ (x : ℝ), F x + -F 0 = ↑x * G x
    exact ⟨G, hG.mono fun z _ => by grw [ite_self, ← le_max_left, two_mul],
      fun t => by simp [← Complex.re_ofReal_mul, ← eq]⟩
  --> divide : ∀ {F : ℝ → ℂ} {M : ℝ}, Strip Y (fun x => M) F → ∃ G, Strip Y (fun x => 2 * M / Y) G ∧ ∀ (t : ℝ), (F t).re = (F 0).re + t * (G t).re
  obtain ⟨F₁, h₁, e₁⟩ := divide (h.shift a)
  --> F₁ : ℝ → ℂ;  h₁ : Strip Y (fun x => 2 * M / Y) F₁
  --> e₁ : ∀ (t : ℝ), (↑((fun x => f (a + x)) t)).re = (↑((fun x => f (a + x)) 0)).re + t * (F₁ t).re
  obtain ⟨F₂, h₂, e₂⟩ := divide h₁
  --> F₂ : ℝ → ℂ;  h₂ : Strip Y (fun x => 2 * (2 * M / Y) / Y) F₂
  --> e₂ : ∀ (t : ℝ), (F₁ t).re = (F₁ 0).re + t * (F₂ t).re
  obtain ⟨F₃, h₃, e₃⟩ := divide h₂
  --> F₃ : ℝ → ℂ;  h₃ : Strip Y (fun x => 2 * (2 * (2 * M / Y) / Y) / Y) F₃
  --> e₃ : ∀ (t : ℝ), (F₂ t).re = (F₂ 0).re + t * (F₃ t).re
  refine ⟨(F₁ 0).re, (F₂ 0).re, fun t ht => ?_⟩
  --> t : ℝ;  ht : |t| ≤ c / 2  ⊢ |f (a + t) - f a - (t * (F₁ 0).re + t ^ 2 * (F₂ 0).re)| ≤ M * (c / Y) ^ 3
  have := (abs_nonneg _).trans ht
  --> this : 0 ≤ c / 2
  simp only [Complex.ofReal_re, add_zero] at e₁
  --> e₁ : ∀ (t : ℝ), f (a + t) = f a + t * (F₁ t).re
  calc _ = |t ^ 3 * (F₃ t).re| := by rw [e₁, e₂, e₃]; /-> ⊢ |f a + t * ((F₁ 0).re + t * ((F₂ 0).re + t * (F₃ t).re)) - f a - (t * (F₁ 0).re + t ^ 2 * (F₂ 0).re)| = |t ^ 3 * (F₃ t).re| -/ ring_nf
    _ ≤ (c / 2) ^ 3 * (2 * (2 * (2 * M / Y) / Y) / Y) := by
      grw [abs_mul, abs_pow, ht, Complex.abs_re_le_norm, h₃.norm_le]
    _ = _ := by ring

/-- A parabola through the origin is largest at one end of a symmetric interval. -/
theorem abs_parabola_le {t r : ℝ} (ht : |t| ≤ r) (u v : ℝ) :
    |t * u + t ^ 2 * v| ≤ max |-r * u + (-r) ^ 2 * v| |r * u + r ^ 2 * v| := by
  have ends (x y : ℝ) : |x| + |y| ≤ max |-x + y| |x + y| := by grind
  grw [neg_sq, neg_mul, ← ends, abs_add_le]
  --> ⊢ |t * u| + |t ^ 2 * v| ≤ |r * u| + |r ^ 2 * v|
  simp only [abs_mul, abs_pow]
  --> ⊢ |t| * |u| + |t| ^ 2 * |v| ≤ |r| * |u| + |r| ^ 2 * |v|
  grw [ht.trans (le_abs_self r)]

/-- How far a function strays from its value in the middle of a cell, if it is at most `M` in a
strip of height `Y`. -/
def cellVariation (left middle right width Y M : ℝ) : ℝ :=
  max |left - middle| |right - middle| + 2 * M * (width / Y) ^ 3

/-- **An enclosure** from the values at the ends and in the middle of a cell. -/
theorem InStrip.abs_sub_le (h : InStrip Y (fun _ => M) f) {x : ℝ} (hx : x ∈ Set.Icc a (a + c)) :
    |f x - f (a + c / 2)| ≤ cellVariation (f a) (f (a + c / 2)) (f (a + c)) c Y M := by
  obtain ⟨u, v, parabola⟩ := h.exists_parabola (c := c) (a + c / 2)
  --> u v : ℝ
  --> parabola : ∀ (t : ℝ), |t| ≤ c / 2 → |f (a + c / 2 + t) - f (a + c / 2) - (t * u + t ^ 2 * v)| ≤ M * (c / Y) ^ 3
  obtain ⟨t, ht, rfl⟩ : ∃ t, |t| ≤ c / 2 ∧ x = a + c / 2 + t :=
    ⟨x - (a + c / 2), _root_.abs_le.2 ⟨by linarith [hx.1], by linarith [hx.2]⟩, by ring⟩
  --> ⊢ |f (a + c / 2 + t) - f (a + c / 2)| ≤ cellVariation (f a) (f (a + c / 2)) (f (a + c)) c Y M
  have half := (abs_of_nonneg ((abs_nonneg _).trans ht)).le
  --> half : |c / 2| ≤ c / 2
  have near {u v ε : ℝ} (h : |u - v| ≤ ε) : |u| ≤ |v| + ε ∧ |v| ≤ |u| + ε := by
    simpa only [abs_sub_le_iff, sub_le_iff_le_add'] using (abs_abs_sub_abs_le u v).trans h
  -- The function is close to a parabola, which strays furthest at an end of the cell.
  grw [(near (parabola t ht)).1, abs_parabola_le ht, (near (parabola _ half)).2,
    (near (parabola (-(c / 2)) (by rwa [abs_neg]))).2, max_add_add_right, add_neg_cancel_right,
    add_assoc a, add_halves, cellVariation]
  --> ⊢ max |f a - f (a + c / 2)| |f (a + c) - f (a + c / 2)| + M * (c / Y) ^ 3 + M * (c / Y) ^ 3 ≤ max |f a - f (a + c / 2)| |f (a + c) - f (a + c / 2)| + 2 * M * (c / Y) ^ 3
  linarith

end Jellium

end

end Jellium.Math.Decaying.Strips

/-!
----------------------------------------------------------------------------------------------------
# Chapter 21. Removing the background

If a number isn't a lower bound, `exists_bulk_of_not_isLowerBound` gives confined fermions of that
energy with a short-ranged repulsion. It needs no certificate.

* `Lower.Screened`: The Coulomb potential as a mixture of Gaussians
* `Lower.Electrostatics`: Point charges in a uniform background
* `Lower.Charge`: The Fourier components of the net charge
* `Lower.Bulk`: From jellium to a bulk of fermions with a short-ranged repulsion
-/

section Jellium.Lower.Screened

/-!
# The Coulomb potential as a mixture of Gaussians

A lower bound may drop any part of the interaction that is positive definite, at the price of the
self-energies. To find such parts, we use Ewald's decomposition

    1 / r = 2 / √π * ∫ t in Ioi 0, exp (-t ^ 2 * r ^ 2).

The part `t > α` is the short-ranged potential `screened α = erfc (α r) / r`, and `screened 0` is
the Coulomb potential itself.

## Main statements

* `isPosDefKernel_coulombPart`: each part `β < t ≤ α` is positive definite, because a Gaussian is a
  convolution square.
* `integral_screened`: the screened potential has the integral `π / α ^ 2`.
-/

open MeasureTheory Set Real
open scoped ENNReal

namespace Jellium

section PosDef

variable {X T : Type*} [MeasurableSpace X] [MeasurableSpace T]

/-! ### Positive definite interactions -/

/-- The interaction `K` gives a nonnegative energy to every charge distribution `μ - ν`. We state
this without a subtraction, so that no integral has to converge. -/
def IsPosDefKernel (K : X × X → ℝ≥0∞) : Prop :=
  ∀ (μ ν : Measure X) [SFinite μ] [SFinite ν],
    2 * ∫⁻ p, K p ∂μ.prod ν ≤ ∫⁻ p, K p ∂μ.prod μ + ∫⁻ p, K p ∂ν.prod ν

/-- For a kernel of rank one, the energy is a square. -/
theorem isPosDefKernel_mul_self {g : X → ℝ≥0∞} (hg : Measurable g) :
    IsPosDefKernel fun p => g p.1 * g p.2 := fun μ ν _ _ => by
  --> ⊢ 2 * ∫⁻ (p : X × X), (fun p => g p.1 * g p.2) p ∂μ.prod ν ≤ ∫⁻ (p : X × X), (fun p => g p.1 * g p.2) p ∂μ.prod μ + ∫⁻ (p : X × X), (fun p => g p.1 * g p.2) p ∂ν.prod ν
  simp only [lintegral_prod_mul hg.aemeasurable hg.aemeasurable]
  --> ⊢ 2 * ((∫⁻ (x : X), g x ∂μ) * ∫⁻ (x : X), g x ∂ν) ≤ (∫⁻ (x : X), g x ∂μ) * ∫⁻ (x : X), g x ∂μ + (∫⁻ (x : X), g x ∂ν) * ∫⁻ (x : X), g x ∂ν
  cases ∫⁻ x, g x ∂μ with | top => simp | coe a => ?_
  --> a : NNReal  ⊢ 2 * (↑a * ∫⁻ (x : X), g x ∂ν) ≤ ↑a * ↑a + (∫⁻ (x : X), g x ∂ν) * ∫⁻ (x : X), g x ∂ν
  cases ∫⁻ x, g x ∂ν with | top => simp | coe b => ?_
  --> b : NNReal  ⊢ 2 * (↑a * ↑b) ≤ ↑a * ↑a + ↑b * ↑b
  norm_cast
  --> ⊢ 2 * (a * b) ≤ a * a + b * b
  simpa [sq, mul_assoc] using two_mul_le_add_sq a b

/-- A mixture of positive definite kernels is positive definite. -/
theorem IsPosDefKernel.lintegral {K : X × X → T → ℝ≥0∞} {τ : Measure T} [SFinite τ]
    (hK : Measurable K.uncurry) (h : ∀ᵐ t ∂τ, IsPosDefKernel (K · t)) :
    IsPosDefKernel fun p => ∫⁻ t, K p t ∂τ := fun μ ν _ _ => by
  --> ⊢ 2 * ∫⁻ (p : X × X), (fun p => ∫⁻ (t : T), K p t ∂τ) p ∂μ.prod ν ≤ ∫⁻ (p : X × X), (fun p => ∫⁻ (t : T), K p t ∂τ) p ∂μ.prod μ + ∫⁻ (p : X × X), (fun p => ∫⁻ (t : T), K p t ∂τ) p ∂ν.prod ν
  simp only [lintegral_lintegral_swap hK.aemeasurable]
  --> ⊢ 2 * ∫⁻ (y : T), ∫⁻ (x : X × X), K x y ∂μ.prod ν ∂τ ≤ ∫⁻ (y : T), ∫⁻ (x : X × X), K x y ∂μ.prod μ ∂τ + ∫⁻ (y : T), ∫⁻ (x : X × X), K x y ∂ν.prod ν ∂τ
  rw [← lintegral_const_mul _ hK.lintegral_prod_left, ← lintegral_add_left hK.lintegral_prod_left]
  --> ⊢ ∫⁻ (a : T), 2 * ∫⁻ (x : X × X), K x a ∂μ.prod ν ∂τ ≤ ∫⁻ (a : T), ∫⁻ (x : X × X), K x a ∂μ.prod μ + ∫⁻ (x : X × X), K x a ∂ν.prod ν ∂τ
  exact lintegral_mono_ae (h.mono fun t ht => ht μ ν)

theorem IsPosDefKernel.const_mul {K : X × X → ℝ≥0∞} (h : IsPosDefKernel K) (c : ℝ) :
    IsPosDefKernel fun p => .ofReal c * K p := fun μ ν _ _ => by
  --> ⊢ 2 * ∫⁻ (p : X × X), (fun p => ENNReal.ofReal c * K p) p ∂μ.prod ν ≤ ∫⁻ (p : X × X), (fun p => ENNReal.ofReal c * K p) p ∂μ.prod μ + ∫⁻ (p : X × X), (fun p => ENNReal.ofReal c * K p) p ∂ν.prod ν
  simp only [lintegral_const_mul' _ _ ENNReal.ofReal_ne_top]
  --> ⊢ 2 * (ENNReal.ofReal c * ∫⁻ (a : X × X), K a ∂μ.prod ν) ≤ ENNReal.ofReal c * ∫⁻ (a : X × X), K a ∂μ.prod μ + ENNReal.ofReal c * ∫⁻ (a : X × X), K a ∂ν.prod ν
  grw [mul_left_comm, h μ ν, mul_add]

/-- Positive definiteness of a bounded kernel, in terms of real integrals. -/
theorem IsPosDefKernel.two_mul_integral_le {K : X × X → ℝ} {C : ℝ}
    (h : IsPosDefKernel fun p => .ofReal (K p)) (hK : Measurable K) (h0 : ∀ p, 0 ≤ K p)
    (hC : ∀ p, K p ≤ C) (μ ν : Measure X) [IsFiniteMeasure μ] [IsFiniteMeasure ν] :
    2 * ∫ x, ∫ y, K (x, y) ∂ν ∂μ ≤ ∫ x, ∫ y, K (x, y) ∂μ ∂μ + ∫ x, ∫ y, K (x, y) ∂ν ∂ν := by
  have hi (τ : Measure (X × X)) [IsFiniteMeasure τ] : Integrable K τ :=
    .of_mem_Icc 0 C hK.aemeasurable (.of_forall fun p => ⟨h0 p, hC p⟩)
  have hp (τ : Measure (X × X)) : 0 ≤ ∫ p, K p ∂τ := integral_nonneg h0
  repeat rw [← integral_prod K (hi _)]
  --> ⊢ 2 * ∫ (z : X × X), K z ∂μ.prod ν ≤ ∫ (z : X × X), K z ∂μ.prod μ + ∫ (z : X × X), K z ∂ν.prod ν
  rw [← ENNReal.ofReal_le_ofReal_iff (add_nonneg (hp _) (hp _)), ENNReal.ofReal_add (hp _) (hp _),
    ENNReal.ofReal_mul zero_le_two]
  --> ⊢ ENNReal.ofReal 2 * ENNReal.ofReal (∫ (z : X × X), K z ∂μ.prod ν) ≤ ENNReal.ofReal (∫ (p : X × X), K p ∂μ.prod μ) + ENNReal.ofReal (∫ (p : X × X), K p ∂ν.prod ν)
  repeat rw [ofReal_integral_eq_lintegral_ofReal (hi _) (.of_forall h0)]
  --> ⊢ ENNReal.ofReal 2 * ∫⁻ (x : X × X), ENNReal.ofReal (K x) ∂μ.prod ν ≤ ∫⁻ (x : X × X), ENNReal.ofReal (K x) ∂μ.prod μ + ∫⁻ (x : X × X), ENNReal.ofReal (K x) ∂ν.prod ν
  simpa using h μ ν

end PosDef

section Gaussian

variable {t α β : ℝ}

/-! ### Gaussians and their mixtures -/

/-- The Gaussian integral in three dimensions. -/
theorem integral_exp_neg_sq_mul_norm_sq (ht : 0 < t) :
    ∫ x : Space, exp (-t ^ 2 * ‖x‖ ^ 2) = (√π / t) ^ 3 := by
  rw [GaussianFourier.integral_rexp_neg_mul_sq_norm (by positivity),
    rpow_div_two_eq_sqrt _ (by positivity)]
  --> ⊢ √(π / t ^ 2) ^ ↑(Module.finrank ℝ Space) = (√π / t) ^ 3
  simp [ht.le]

/-- A Gaussian is positive definite, since it is the overlap of two narrower ones. -/
theorem isPosDefKernel_gaussian (ht : 0 < t) :
    IsPosDefKernel fun p : Space × Space => .ofReal (exp (-t ^ 2 * ‖p.1 - p.2‖ ^ 2)) := by
  let g (z x : Space) := exp (-2 * t ^ 2 * ‖z - x‖ ^ 2)
  -- Complete the square in `z`, and integrate.
  have hg (x y z) : g z x * g z y =
      exp (-(2 * t) ^ 2 * ‖z - (2⁻¹ : ℝ) • (x + y)‖ ^ 2) * exp (-t ^ 2 * ‖x - y‖ ^ 2) := by
    simp [g, ← exp_add, EuclideanSpace.norm_sq_eq, Fin.sum_univ_three]
    ring
  have hconv (x y) : ∫ z, g z x * g z y = (√π / (2 * t)) ^ 3 * exp (-t ^ 2 * ‖x - y‖ ^ 2) := by
    simp_rw [hg, integral_mul_const]
    --> ⊢ (∫ (a : Space), rexp (-(2 * t) ^ 2 * ‖a - 2⁻¹ • (x + y)‖ ^ 2)) * rexp (-t ^ 2 * ‖x - y‖ ^ 2) = …
    rw [integral_sub_right_eq_self fun z : Space => exp (-(2 * t) ^ 2 * ‖z‖ ^ 2),
      integral_exp_neg_sq_mul_norm_sq (by positivity)]
  -- So the kernel is a mixture, over `z`, of kernels of rank one.
  convert (IsPosDefKernel.lintegral (τ := volume)
    (K := fun p z => .ofReal (g z p.1) * .ofReal (g z p.2)) (by fun_prop) (.of_forall fun z =>
      isPosDefKernel_mul_self (g := fun x => .ofReal (g z x)) (by fun_prop))).const_mul
    ((√π / (2 * t)) ^ 3)⁻¹ using 2 with p
  --> p : Space × Space
  --> ⊢ … = ENNReal.ofReal ((√π / (2 * t)) ^ 3)⁻¹ * ∫⁻ (t : Space), ENNReal.ofReal (g t p.1) * ENNReal.ofReal (g t p.2)
  simp_rw [← ENNReal.ofReal_mul (show 0 ≤ g _ _ from exp_nonneg _)]
  --> ⊢ … = … * ∫⁻ (t : Space), ENNReal.ofReal (g t p.1 * g t p.2)
  rw [← ofReal_integral_eq_lintegral_ofReal (.of_integral_ne_zero (by rw [hconv]; /-> ⊢ (√π / (2 * t)) ^ 3 * rexp (-t ^ 2 * ‖p.1 - p.2‖ ^ 2) ≠ 0 -/ positivity))
      (.of_forall fun _ => by positivity),
    hconv, ← ENNReal.ofReal_mul (by positivity), inv_mul_cancel_left₀ (by positivity)]

/-- The part of the Coulomb potential that is made of Gaussians with inverse widths in `s`. -/
noncomputable def coulombPart (s : Set ℝ) (x : Space) : ℝ :=
  2 / √π * ∫ t in s, exp (-t ^ 2 * ‖x‖ ^ 2)

/-- The screened Coulomb potential `erfc (α r) / r`. -/
noncomputable abbrev screened (α : ℝ) : Space → ℝ := coulombPart (Ioi α)

theorem coulombPart_nonneg (s : Set ℝ) (x : Space) : 0 ≤ coulombPart s x := by
  unfold coulombPart
  --> ⊢ 0 ≤ 2 / √π * ∫ (t : ℝ) in s, rexp (-t ^ 2 * ‖x‖ ^ 2)
  positivity

theorem coulombPart_sub_comm (s : Set ℝ) (x y : Space) :
    coulombPart s (x - y) = coulombPart s (y - x) := by
  simp only [coulombPart, norm_sub_rev]

@[fun_prop]
theorem measurable_coulombPart (s : Set ℝ) : Measurable (coulombPart s) :=
  (StronglyMeasurable.integral_prod_right
    (Measurable.stronglyMeasurable (by fun_prop))).measurable.const_mul _

/-- Without screening we get the Coulomb potential. At the origin, both sides are 0 by Lean's
conventions. -/
theorem screened_zero (x : Space) : screened 0 x = 1 / ‖x‖ := by
  simp_rw [coulombPart, neg_mul_comm, mul_comm _ (-‖x‖ ^ 2), integral_gaussian_Ioi]
  --> ⊢ 2 / √π * (√(π / ‖x‖ ^ 2) / 2) = 1 / ‖x‖
  rw [sqrt_div pi_pos.le, sqrt_sq (norm_nonneg x)]
  --> ⊢ 2 / √π * (√π / ‖x‖ / 2) = 1 / ‖x‖
  field_simp

theorem screened_eq_add (h : β ≤ α) {x : Space} (hx : x ≠ 0) :
    screened β x = coulombPart (Ioc β α) x + screened α x := by
  have hi : Integrable fun t => exp (-t ^ 2 * ‖x‖ ^ 2) := by
    simpa [mul_comm] using integrable_exp_neg_mul_sq (b := ‖x‖ ^ 2) (by positivity)
  simp only [coulombPart]
  --> ⊢ 2 / √π * ∫ (t : ℝ) in Ioi β, rexp (-t ^ 2 * ‖x‖ ^ 2) = (2 / √π * ∫ (t : ℝ) in Ioc β α, rexp (-t ^ 2 * ‖x‖ ^ 2)) + 2 / √π * ∫ (t : ℝ) in Ioi α, rexp (-t ^ 2 * ‖x‖ ^ 2)
  rw [← mul_add,
    ← setIntegral_union Ioc_disjoint_Ioi_same measurableSet_Ioi hi.integrableOn hi.integrableOn,
    Ioc_union_Ioi_eq_Ioi h]

/-- Screening lowers the potential. -/
theorem screened_le (hα : 0 ≤ α) (x : Space) : screened α x ≤ 1 / ‖x‖ := by
  obtain rfl | hx := eq_or_ne x 0
  --> ⊢ screened α 0 ≤ 1 / ‖0‖
  · simp [coulombPart, Measure.real]
  --> hx : x ≠ 0
  · rw [← screened_zero, screened_eq_add hα hx]
    --> ⊢ screened α x ≤ coulombPart (Ioc 0 α) x + screened α x
    exact le_add_of_nonneg_left (coulombPart_nonneg ..)

theorem coulombPart_Ioc_zero (h : β ≤ α) : coulombPart (Ioc β α) 0 = 2 / √π * (α - β) := by
  simp [coulombPart, h]

/-- A mixture of Gaussians is largest at the origin. -/
theorem coulombPart_Ioc_le (x : Space) : coulombPart (Ioc β α) x ≤ coulombPart (Ioc β α) 0 := by
  refine mul_le_mul_of_nonneg_left (integral_mono (Continuous.integrableOn_Ioc (by fun_prop))
    (Continuous.integrableOn_Ioc (by fun_prop)) fun t => ?_) (by positivity)
  --> t : ℝ  ⊢ rexp (-t ^ 2 * ‖x‖ ^ 2) ≤ rexp (-t ^ 2 * ‖0‖ ^ 2)
  simpa using mul_nonneg (sq_nonneg t) (sq_nonneg ‖x‖)

/-- A mixture of Gaussians is positive definite. -/
theorem isPosDefKernel_coulombPart (hβ : 0 ≤ β) (α : ℝ) :
    IsPosDefKernel fun p : Space × Space => .ofReal (coulombPart (Ioc β α) (p.1 - p.2)) := by
  convert (IsPosDefKernel.lintegral (τ := volume.restrict (Ioc β α)) (by fun_prop)
    (ae_restrict_of_forall_mem measurableSet_Ioc fun t ht =>
      isPosDefKernel_gaussian (hβ.trans_lt ht.1))).const_mul (2 / √π) using 2 with p
  --> p : Space × Space
  --> ⊢ … = ENNReal.ofReal (2 / √π) * ∫⁻ (t : ℝ) in Ioc β α, ENNReal.ofReal (rexp (-t ^ 2 * ‖p.1 - p.2‖ ^ 2))
  rw [coulombPart, ENNReal.ofReal_mul (by positivity),
    ofReal_integral_eq_lintegral_ofReal
      (Continuous.integrableOn_Ioc (by fun_prop)) (.of_forall fun _ => exp_nonneg _)]

/-- The screened potential of a uniform background of density 1. -/
theorem integral_screened (hα : 0 < α) : ∫ x, screened α x = π / α ^ 2 := by
  -- Integrate over space first, and then over the widths.
  have h : ∫ t in Ioi α, ∫ x : Space, exp (-t ^ 2 * ‖x‖ ^ 2) = √π ^ 3 / (2 * α ^ 2) := by
    rw [setIntegral_congr_fun (g := fun t => √π ^ 3 * t ^ (-3 : ℝ)) measurableSet_Ioi,
      integral_const_mul, integral_Ioi_rpow_of_lt (by norm_num) hα]
    --> ⊢ √π ^ 3 * (-α ^ (-3 + 1) / (-3 + 1)) = √π ^ 3 / (2 * α ^ 2)
    · norm_num
      --> ⊢ √π ^ 3 * ((α ^ 2)⁻¹ / 2) = √π ^ 3 / (2 * α ^ 2)
      field_simp
    --> ⊢ EqOn (fun t => ∫ (x : Space), rexp (-t ^ 2 * ‖x‖ ^ 2)) (fun t => √π ^ 3 * t ^ (-3)) (Ioi α)
    · refine fun t ht => (integral_exp_neg_sq_mul_norm_sq (hα.trans ht)).trans ?_
      --> t : ℝ;  ht : t ∈ Ioi α  ⊢ (√π / t) ^ 3 = (fun t => √π ^ 3 * t ^ (-3)) t
      simp [field]
  simp only [coulombPart]
  --> ⊢ ∫ (x : Space), 2 / √π * ∫ (t : ℝ) in Ioi α, rexp (-t ^ 2 * ‖x‖ ^ 2) = π / α ^ 2
  rw [integral_const_mul, ← integral_integral_swap, h]
  --> ⊢ 2 / √π * (√π ^ 3 / (2 * α ^ 2)) = π / α ^ 2
  · field_simp
    --> ⊢ √π ^ 2 = π
    exact sq_sqrt pi_pos.le
  -- We may swap the integrals, since an integral with a nonzero value converges.
  --> ⊢ Integrable (Function.uncurry fun t a => rexp (-t ^ 2 * ‖a‖ ^ 2)) ((volume.restrict (Ioi α)).prod volume)
  refine (integrable_prod_iff (by fun_prop)).2
    ⟨ae_restrict_of_forall_mem measurableSet_Ioi fun t ht => .of_integral_ne_zero ?_,
      .of_integral_ne_zero ?_⟩
  --> t : ℝ;  ht : t ∈ Ioi α
  --> ⊢ ∫ (a : Space), Function.uncurry (fun t a => rexp (-t ^ 2 * ‖a‖ ^ 2)) (t, a) ≠ 0
  · have ht := hα.trans ht
    --> ht : 0 < t
    exact (integral_exp_neg_sq_mul_norm_sq ht).trans_ne (by positivity)
  --> ⊢ ∫ (a : ℝ) in Ioi α, ∫ (y : Space), ‖Function.uncurry (fun t a => rexp (-t ^ 2 * ‖a‖ ^ 2)) (a, y)‖ ≠ 0
  · simp only [Function.uncurry, norm_eq_abs, abs_exp, h]
    --> ⊢ √π ^ 3 / (2 * α ^ 2) ≠ 0
    positivity

theorem integrable_screened (hα : 0 < α) : Integrable (screened α) :=
  .of_integral_ne_zero ((integral_screened hα).trans_ne (by positivity))

end Gaussian

end Jellium

end Jellium.Lower.Screened

section Jellium.Lower.Electrostatics

/-!
# Point charges in a uniform background

Two inequalities hold for every configuration of point charges in a large neutralising background.

* `Background.pairSum_screened_le`: the long-ranged part of the Coulomb potential is positive
  definite, so it can be dropped at the price of the self-energies (Onsager). For the short-ranged
  rest, the background contributes a constant.
* `Background.countIn_le`: it costs much more than `N` to take a fraction of the `N` charges far
  from the background.

The second is needed because our electrons move in all of space. Without it they might spread out,
and the Pauli principle would give them no kinetic energy. Both inequalities are classical, and hold
for backgrounds of any shape whose boundary is negligible.
-/

open MeasureTheory Set Real Filter Metric Topology

namespace Jellium

section NetEnergy

variable {N : ℕ} {u v w : Space → ℝ} {ρ α β r : ℝ} {Ω Λ : Set Space} {x : Fin N → Space}

/-! ### The energy of one configuration -/

/-- The energy of particles at `x` with the pair potential `u`. -/
noncomputable def pairSum (u : Space → ℝ) (x : Fin N → Space) : ℝ :=
  ∑ i, ∑ j ∈ Finset.Iio i, u (x i - x j)

/-- The number of particles in `s`. -/
noncomputable def countIn (s : Set Space) (x : Fin N → Space) : ℝ := ∑ i, s.indicator 1 (x i)

/-- The energy of unit charges at `x` and a charge density `-ρ` on `Ω`, which interact by `u`. -/
noncomputable def netEnergy (u : Space → ℝ) (ρ : ℝ) (Ω : Set Space) (x : Fin N → Space) : ℝ :=
  pairSum u x - ρ * (∑ i, ∫ y in Ω, u (x i - y)) + ρ ^ 2 / 2 * ∫ z in Ω, ∫ y in Ω, u (z - y)

theorem pairSum_nonneg (hu : ∀ y, 0 ≤ u y) (x : Fin N → Space) : 0 ≤ pairSum u x :=
  Finset.sum_nonneg fun _ _ => Finset.sum_nonneg fun _ _ => hu _

theorem countIn_nonneg (s : Set Space) (x : Fin N → Space) : 0 ≤ countIn s x :=
  Finset.sum_nonneg fun _ _ => indicator_nonneg (by simp) _

/-- The double sum counts each pair twice, and adds the self-energies. -/
theorem sum_sum_eq_pairSum (hu : ∀ y z, u (y - z) = u (z - y)) (x : Fin N → Space) :
    ∑ i, ∑ j, u (x i - x j) = 2 * pairSum u x + N * u 0 := by
  have h (i j : Fin N) : u (x i - x j) = (if j < i then u (x i - x j) else 0) +
      (if i < j then u (x j - x i) else 0) + if i = j then u 0 else 0 := by
    obtain h | rfl | h := lt_trichotomy i j
    --> h : i < j
    · simp [h, h.ne, h.not_gt, hu (x i)]
    --> ⊢ u (x i - x i) = ((if i < i then u (x i - x i) else 0) + if i < i then u (x i - x i) else 0) + if i = i then u 0 else 0
    · simp
    --> h : j < i
    · simp [h, h.ne', h.not_gt]
  rw [Finset.sum_congr rfl fun i _ => Finset.sum_congr rfl fun j _ => h i j]
  --> ⊢ ∑ i, ∑ j, (((if j < i then u (x i - x j) else 0) + if i < j then u (x j - x i) else 0) + if i = j then u 0 else 0) = 2 * pairSum u x + ↑N * u 0
  simp only [Finset.sum_add_distrib]
  --> ⊢ (((∑ x_1, ∑ x_2, if x_2 < x_1 then u (x x_1 - x x_2) else 0) + ∑ x_1, ∑ x_2, if x_1 < x_2 then u (x x_2 - x x_1) else 0) + ∑ x, ∑ x_1, if x = x_1 then u 0 else 0) = 2 * pairSum u x + ↑N * u 0
  rw [Finset.sum_comm (f := fun i j => if i < j then _ else _)]
  --> ⊢ ((… + ∑ y, ∑ x_1, if x_1 < y then u (x y - x x_1) else 0) + …) = 2 * pairSum u x + ↑N * u 0
  simp [pairSum, ← Finset.filter_gt_eq_Iio, Finset.sum_filter, two_mul]

/-- **Onsager's lemma**: a positive definite interaction is at least minus the self-energies. -/
theorem le_netEnergy_coulombPart (hβ : 0 ≤ β) (h : β ≤ α) (hρ : 0 ≤ ρ) (hΩ : volume Ω ≠ ⊤)
    (x : Fin N → Space) : -(N * ((α - β) / √π)) ≤ netEnergy (coulombPart (Ioc β α)) ρ Ω x := by
  have := isFiniteMeasure_restrict.2 hΩ
  --> this : IsFiniteMeasure (volume.restrict Ω)
  lift ρ to NNReal using hρ
  --> ρ : NNReal  ⊢ -(↑N * ((α - β) / √π)) ≤ netEnergy (coulombPart (Ioc β α)) (↑ρ) Ω x
  have hsum (f : Space → ℝ) : ∫ y, f y ∂(∑ i, .dirac (x i)) = ∑ i, f (x i) := by
    rw [integral_finsetSum_measure fun i _ => integrable_dirac (by simp)]
    --> ⊢ ∑ i, ∫ (a : Space), f a ∂Measure.dirac (x i) = ∑ i, f (x i)
    simp
  have key := (isPosDefKernel_coulombPart hβ α).two_mul_integral_le (by fun_prop)
    (fun _ => coulombPart_nonneg ..) (fun _ => coulombPart_Ioc_le _) (∑ i, .dirac (x i))
    (ρ • volume.restrict Ω)
  --> key : 2 * ∫ (x : Space), ∫ (y : Space), coulombPart (Ioc β α) ((x, y).1 - (x, y).2) ∂ρ • volume.restrict Ω ∂∑ i, Measure.dirac (x i) ≤ ∫ (x_1 : Space), ∫ (y : Space), coulombPart (Ioc β α) ((x_1, y).1 - (x_1, y).2) ∂∑ i, Measure.dirac (x i) ∂∑ i, Measure.dirac (x i) + ∫ (x : Space), ∫ (y : Space), coulombPart (Ioc β α) ((x, y).1 - (x, y).2) ∂ρ • volume.restrict Ω ∂ρ • volume.restrict Ω
  simp only [integral_smul_nnreal_measure, NNReal.smul_def, smul_eq_mul, integral_const_mul] at key
  --> key : 2 * (↑ρ * ∫ (a : Space), ∫ (y : Space) in Ω, coulombPart (Ioc β α) (a - y) ∂volume ∂∑ i, Measure.dirac (x i)) ≤ ∫ (x_1 : Space), ∫ (y : Space), coulombPart (Ioc β α) (x_1 - y) ∂∑ i, Measure.dirac (x i) ∂∑ i, Measure.dirac (x i) + ↑ρ * (↑ρ * ∫ (a : Space) in Ω, ∫ (y : Space) in Ω, coulombPart (Ioc β α) (a - y) ∂volume ∂volume)
  simp only [hsum, sum_sum_eq_pairSum (coulombPart_sub_comm _), coulombPart_Ioc_zero h] at key
  --> key : 2 * (↑ρ * ∑ i, ∫ (y : Space) in Ω, coulombPart (Ioc β α) (x i - y) ∂volume) ≤ 2 * pairSum (coulombPart (Ioc β α)) x + ↑N * (2 / √π * (α - β)) + …
  unfold netEnergy
  --> ⊢ -(↑N * ((α - β) / √π)) ≤ (pairSum (coulombPart (Ioc β α)) x - ↑ρ * ∑ i, ∫ (y : Space) in Ω, coulombPart (Ioc β α) (x i - y)) + ↑ρ ^ 2 / 2 * ∫ (z : Space) (y : Space) in Ω, coulombPart (Ioc β α) (z - y)
  linear_combination key / 2

theorem integrable_prod_comp_sub (hu : Integrable u) (hΩ : volume Ω ≠ ⊤) (Λ : Set Space) :
    Integrable (fun p : Space × Space => u (p.1 - p.2))
      ((volume.restrict Λ).prod (volume.restrict Ω)) := by
  have := isFiniteMeasure_restrict.2 hΩ
  --> this : IsFiniteMeasure (volume.restrict Ω)
  exact ((measurePreserving_sub_prod volume (volume.restrict Ω)).integrable_comp_of_integrable
    (hu.comp_fst _)).mono_measure
    (Measure.prod_mono Measure.restrict_le_self le_rfl)

/-- The energy is additive when a potential is split into a bounded and an integrable part. -/
theorem netEnergy_eq_add {C : ℝ} (h : ∀ y ≠ 0, w y = v y + u y) (hv : Measurable v)
    (hC : ∀ y, ‖v y‖ ≤ C) (hu : Integrable u) (hΩ : volume Ω ≠ ⊤) (hx : x.Injective) :
    netEnergy w ρ Ω x = netEnergy v ρ Ω x + netEnergy u ρ Ω x := by
  have := isFiniteMeasure_restrict.2 hΩ
  -- The split may fail at the origin, but the particles are distinct, and a point has no volume.
  --> this : IsFiniteMeasure (volume.restrict Ω)
  have hpair : pairSum w x = pairSum v x + pairSum u x := by
    simp only [pairSum, ← Finset.sum_add_distrib]
    --> ⊢ ∑ i, ∑ j < i, w (x i - x j) = ∑ x_1, ∑ x_2 < x_1, (v (x x_1 - x x_2) + u (x x_1 - x x_2))
    congr! 2 with i _ j hj
    --> i : Fin N;  a✝ : i ∈ Finset.univ;  j : Fin N;  hj : j ∈ Finset.Iio i
    --> ⊢ w (x i - x j) = v (x i - x j) + u (x i - x j)
    exact h _ (sub_ne_zero.2 (hx.ne (Finset.mem_Iio.1 hj).ne'))
  have hpot (z) : ∫ y in Ω, w (z - y) = (∫ y in Ω, v (z - y)) + ∫ y in Ω, u (z - y) := by
    rw [← integral_add
      (.of_bound (Measurable.aestronglyMeasurable (by fun_prop)) C (.of_forall fun _ => hC _))
      (hu.comp_sub_left z).integrableOn]
    --> ⊢ ∫ (y : Space) in Ω, w (z - y) = ∫ (a : Space) in Ω, v (z - a) + u (z - a)
    exact integral_congr_ae ((Measure.ae_ne _ z).mono fun y hy => h _ (sub_ne_zero.2 hy.symm))
  have hvi : Integrable (fun p : Space × Space => v (p.1 - p.2))
      ((volume.restrict Ω).prod (volume.restrict Ω)) :=
    .of_bound (Measurable.aestronglyMeasurable (by fun_prop)) C (.of_forall fun _ => hC _)
  simp only [netEnergy, hpair, hpot, Finset.sum_add_distrib]
  rw [integral_add hvi.integral_prod_left (integrable_prod_comp_sub hu hΩ Ω).integral_prod_left]
  ring

/-- More screening raises the energy by at most the change in the self-energies. -/
theorem netEnergy_screened_le (hβ : 0 ≤ β) (h : β < α) (hρ : 0 ≤ ρ) (hΩ : volume Ω ≠ ⊤)
    (hx : x.Injective) :
    netEnergy (screened α) ρ Ω x ≤ netEnergy (screened β) ρ Ω x + N * ((α - β) / √π) := by
  rw [netEnergy_eq_add (fun _ => screened_eq_add h.le) (by fun_prop)
    (fun y => (norm_of_nonneg (coulombPart_nonneg ..)).trans_le (coulombPart_Ioc_le y))
    (integrable_screened (hβ.trans_lt h)) hΩ hx]
  --> ⊢ netEnergy (screened α) ρ Ω x ≤ netEnergy (coulombPart (Ioc β α)) ρ Ω x + netEnergy (screened α) ρ Ω x + ↑N * ((α - β) / √π)
  linarith [le_netEnergy_coulombPart hβ h.le hρ hΩ x]

/-- The tail of a convergent integral tends to zero. -/
theorem tendsto_setIntegral_compl_ball (hu : Integrable u) :
    Tendsto (fun r => ∫ y in (ball 0 r)ᶜ, u y) atTop (𝓝 0) := by
  simpa [setIntegral_compl measurableSet_ball hu] using
    ((aecover_ball (x := 0) tendsto_id).integral_tendsto_of_countably_generated hu).const_sub
      (∫ y, u y)

variable (hu : Integrable u) (h0 : ∀ y, 0 ≤ u y)
include hu h0

theorem setIntegral_comp_sub_le (Ω : Set Space) (z : Space) : ∫ y in Ω, u (z - y) ≤ ∫ y, u y :=
  (setIntegral_le_integral (hu.comp_sub_left z) (.of_forall fun _ => h0 (z - _))).trans_eq
    (integral_sub_left_eq_self ..)

/-- Far from `Ω`, only the tail of the potential is felt. -/
theorem setIntegral_comp_sub_le_tail {z : Space} (hz : z ∉ thickening r Ω) :
    ∫ y in Ω, u (z - y) ≤ ∫ y in (ball 0 r)ᶜ, u y := by
  rw [← (Measure.measurePreserving_sub_left volume z).setIntegral_preimage_emb
    (measurableEmbedding_subLeft z) u]
  --> ⊢ ∫ (y : Space) in Ω, u (z - y) ≤ ∫ (x : Space) in (fun t => z - t) ⁻¹' (ball 0 r)ᶜ, u (z - x)
  refine setIntegral_mono_set (hu.comp_sub_left z).integrableOn (.of_forall fun _ => h0 (z - _))
    (LE.le.eventuallyLE fun y hy h => hz (mem_thickening_iff.2 ⟨y, hy, ?_⟩))
  --> y : Space;  hy : y ∈ Ω;  h : (fun t => z - t) y ∈ ball 0 r  ⊢ dist z y < r
  simpa [dist_eq_norm] using h

/-- A crude form of stability, for a repulsive integrable potential. -/
theorem neg_mul_integral_le_netEnergy (hρ : 0 ≤ ρ) (Ω : Set Space) (x : Fin N → Space) :
    -(ρ * (N * ∫ y, u y)) ≤ netEnergy u ρ Ω x := by
  have h : 0 ≤ ∫ z in Ω, ∫ y in Ω, u (z - y) :=
    integral_nonneg fun _ => integral_nonneg fun _ => h0 _
  grw [netEnergy, ← h, ← pairSum_nonneg h0,
    Finset.sum_le_sum fun i _ => setIntegral_comp_sub_le hu h0 Ω (x i)]
  --> ⊢ -(ρ * (↑N * ∫ (y : Space), u y)) ≤ (0 - ρ * ∑ i, ∫ (y : Space), u y) + ρ ^ 2 / 2 * 0
  simp

/-- The self-energy of `Ω` is proportional to its volume, up to a tail and a boundary layer. -/
theorem le_setIntegral_setIntegral_comp_sub (hΩ : MeasurableSet Ω) (hΛ : volume Λ ≠ ⊤)
    (hr : 0 < r) (h : thickening r Ω ⊆ Λ) :
    volume.real Ω * (∫ y in ball 0 r, u y) - (volume.real Λ - volume.real Ω) * ∫ y, u y ≤
      ∫ z in Ω, ∫ y in Ω, u (z - y) := by
  have hsub := (self_subset_thickening hr Ω).trans h
  --> hsub : Ω ⊆ Λ
  have hfin := measure_ne_top_of_subset hsub hΛ
  --> hfin : volume Ω ≠ ⊤
  have hi := integrable_prod_comp_sub hu hfin
  -- Each point of `Ω` has a whole ball of radius `r` within `Λ`.
  --> hi : ∀ (Λ : Set Space), Integrable (fun p => u (p.1 - p.2)) ((volume.restrict Λ).prod (volume.restrict Ω))
  have hall : volume.real Ω * ∫ y in ball 0 r, u y ≤ ∫ z in Λ, ∫ y in Ω, u (z - y) := by
    rw [integral_integral_swap (hi Λ), ← smul_eq_mul, ← setIntegral_const]
    --> ⊢ ∫ (x : Space) in Ω, ∫ (y : Space) in ball 0 r, u y ≤ ∫ (y : Space) in Ω, ∫ (x : Space) in Λ, u (x - y)
    refine setIntegral_mono_on (integrableOn_const hfin) (hi Λ).integral_prod_right hΩ
      fun y hy => ?_
    --> y : Space;  hy : y ∈ Ω  ⊢ ∫ (y : Space) in ball 0 r, u y ≤ ∫ (x : Space) in Λ, u (x - y)
    rw [← (measurePreserving_sub_right volume y).setIntegral_preimage_emb
      (measurableEmbedding_subRight y) u]
    --> ⊢ ∫ (x : Space) in (fun x => x - y) ⁻¹' ball 0 r, u (x - y) ≤ ∫ (x : Space) in Λ, u (x - y)
    refine setIntegral_mono_set (hu.comp_sub_right y).integrableOn (.of_forall fun _ => h0 (_ - y))
      (LE.le.eventuallyLE fun z hz => h (mem_thickening_iff.2 ⟨y, hy, ?_⟩))
    --> z : Space;  hz : z ∈ (fun x => x - y) ⁻¹' ball 0 r  ⊢ dist z y < r
    simpa [dist_eq_norm] using hz
  -- That also counts the layer between `Ω` and `Λ`, where the potential is at most `∫ u`.
  have hlayer : ∫ z in Λ \ Ω, ∫ y in Ω, u (z - y) ≤ ∫ _ in Λ \ Ω, ∫ y, u y :=
    integral_mono (hi _).integral_prod_left ((integrableOn_const hΛ).mono_set sdiff_subset)
      (setIntegral_comp_sub_le hu h0 Ω)
  --> hlayer : ∫ (z : Space) in Λ \ Ω, ∫ (y : Space) in Ω, u (z - y) ≤ ∫ (x : Space) in Λ \ Ω, ∫ (y : Space), u y
  rw [setIntegral_const, setIntegral_sdiff hΩ (hi Λ).integral_prod_left hsub,
    measureReal_sdiff hsub hΩ hΛ, smul_eq_mul] at hlayer
  --> hlayer : ∫ (x : Space) in Λ, ∫ (y : Space) in Ω, u ((x, y).1 - (x, y).2) ∂volume - ∫ (x : Space) in Ω, ∫ (y : Space) in Ω, u ((x, y).1 - (x, y).2) ∂volume ≤ (volume.real Λ - volume.real Ω) * ∫ (y : Space), u y
  linarith

end NetEnergy

/-! ### Large backgrounds -/

/-- Regions `Ω m` with a background of density `ρ` and total charge `N m`, whose boundaries are
negligible in the sense of van Hove: adding an ever wider margin gives sets `Λ m` of asymptotically
the same volume. -/
structure Background (ρ : ℝ) (N : ℕ → ℕ) (Ω Λ : ℕ → Set Space) : Prop where
  density_pos : 0 < ρ
  card_pos m : 0 < N m
  measurableSet m : MeasurableSet (Ω m)
  volume_eq m : volume (Ω m) = .ofReal (N m / ρ)
  volume_ne_top m : volume (Λ m) ≠ ⊤
  thickening_subset r : ∀ᶠ m in atTop, thickening r (Ω m) ⊆ Λ m
  tendsto_volume : Tendsto (fun m => volume.real (Λ m) / N m) atTop (𝓝 (1 / ρ))

namespace Background

variable {ρ α ε s : ℝ} {N : ℕ → ℕ} {Ω Λ : ℕ → Set Space} {u : Space → ℝ} (B : Background ρ N Ω Λ)
include B

/-- For a short-ranged potential, the background's self-energy has its bulk value, less a surface
term. -/
theorem le_selfEnergy (hu : Integrable u) (h0 : ∀ y, 0 ≤ u y) (hε : 0 < ε) :
    ∀ᶠ m in atTop, N m * ((∫ y, u y) - ε) ≤ ρ * ∫ z in Ω m, ∫ y in Ω m, u (z - y) := by
  have hρ := B.density_pos
  --> hρ : 0 < ρ
  obtain ⟨r, hr, htail⟩ := ((eventually_gt_atTop 0).and
    ((tendsto_setIntegral_compl_ball hu).eventually_lt_const hε)).exists
  --> r : ℝ;  hr : 0 < r;  htail : ∫ (y : Space) in (ball 0 r)ᶜ, u y < ε
  filter_upwards [B.thickening_subset r,
    (((B.tendsto_volume.sub_const (1 / ρ)).mul_const (ρ * ∫ y, u y)).const_add
      (∫ y in (ball 0 r)ᶜ, u y)).eventually_le_const (u := ε) (by simpa using htail)] with m hm hvol
  --> m : ℕ;  hm : thickening r (Ω m) ⊆ Λ m
  --> hvol : (∫ (y : Space) in (ball 0 r)ᶜ, u y) + (volume.real (Λ m) / ↑(N m) - 1 / ρ) * (ρ * ∫ (y : Space), u y) ≤ ε
  have := B.card_pos m
  --> this : 0 < N m
  grw [← le_setIntegral_setIntegral_comp_sub hu h0 (B.measurableSet m) (B.volume_ne_top m) hr hm,
    ← hvol, setIntegral_compl measurableSet_ball hu, measureReal_def _ (Ω m), B.volume_eq,
    ENNReal.toReal_ofReal (by positivity)]
  --> ⊢ ↑(N m) * ((∫ (y : Space), u y) - (((∫ (x : Space), u x) - ∫ (x : Space) in ball 0 r, u x) + (volume.real (Λ m) / ↑(N m) - 1 / ρ) * (ρ * ∫ (y : Space), u y))) ≤ ρ * ((↑(N m) / ρ * ∫ (y : Space) in ball 0 r, u y) - (volume.real (Λ m) - ↑(N m) / ρ) * ∫ (y : Space), u y)
  exact le_of_eq (by field)

/-- Charges near or outside the boundary of `Λ m` don't feel the background. -/
theorem sum_potential_le (hu : Integrable u) (h0 : ∀ y, 0 ≤ u y) (r : ℝ) (hε : 0 < ε) :
    ∀ᶠ m in atTop, ∀ x : Fin (N m) → Space, ∑ i, ∫ y in Ω m, u (x i - y) ≤
      (N m - countIn (thickening r (Λ m)ᶜ) x) * (∫ y, u y) + N m * ε := by
  obtain ⟨R, hR⟩ := ((tendsto_setIntegral_compl_ball hu).eventually_le_const hε).exists
  --> R : ℝ;  hR : ∫ (y : Space) in (ball 0 R)ᶜ, u y ≤ ε
  filter_upwards [B.thickening_subset (r + R)] with m hm x
  --> m : ℕ;  hm : thickening (r + R) (Ω m) ⊆ Λ m;  x : Fin (N m) → Space
  have h (z) : ∫ y in Ω m, u (z - y) ≤
      (1 - (thickening r (Λ m)ᶜ).indicator 1 z) * (∫ y, u y) + ε := by
    by_cases hz : z ∈ thickening r (Λ m)ᶜ
    --> hz : z ∈ thickening r (Λ m)ᶜ
    · obtain ⟨y, hy, hd⟩ := mem_thickening_iff.1 hz
      --> y : Space;  hy : y ∈ (Λ m)ᶜ;  hd : dist z y < r
      simpa [hz] using (setIntegral_comp_sub_le_tail hu h0 fun h =>
        hy <| hm <| thickening_thickening_subset _ _ _ <|
          mem_thickening_iff.2 ⟨z, h, dist_comm z y ▸ hd⟩).trans hR
    --> hz : z ∉ thickening r (Λ m)ᶜ
    · simpa [hz] using add_le_add (setIntegral_comp_sub_le hu h0 (Ω m) z) hε.le
  simpa [Finset.sum_add_distrib, ← Finset.sum_mul, countIn] using
    Finset.univ.sum_le_sum fun i _ => h (x i)

/-- Removing a fraction `s` of the background, for a short-ranged potential. The energy of the
neutral system is stationary in the background's density, so the only term that is linear in `s`
comes from the charges that have left. -/
theorem netEnergy_dilute_le (hu : Integrable u) (h0 : ∀ y, 0 ≤ u y) (r : ℝ) (hs : s ∈ Icc 0 1)
    (hε : 0 < ε) :
    ∀ᶠ m in atTop, ∀ x : Fin (N m) → Space,
      netEnergy u ((1 - s) * ρ) (Ω m) x +
          ρ * (∫ y, u y) * (s * countIn (thickening r (Λ m)ᶜ) x - s ^ 2 * N m / 2) ≤
        netEnergy u ρ (Ω m) x + N m * ε := by
  have hρ := B.density_pos
  --> hρ : 0 < ρ
  obtain ⟨δ, hδ, rfl⟩ : ∃ δ > 0, ε = 2 * ρ * δ := ⟨ε / (2 * ρ), by positivity, by field⟩
  --> ⊢ ∀ᶠ (m : ℕ) in atTop, ∀ (x : Fin (N m) → Space), … ≤ netEnergy u ρ (Ω m) x + ↑(N m) * (2 * ρ * δ)
  filter_upwards [B.le_selfEnergy hu h0 hδ, B.sum_potential_le hu h0 r hδ] with m hself hpot x
  --> m : ℕ;  hself : ↑(N m) * ((∫ (y : Space), u y) - δ) ≤ ρ * ∫ (z : Space) (y : Space) in Ω m, u (z - y)
  --> hpot : ∀ (x : Fin (N m) → Space), ∑ i, ∫ (y : Space) in Ω m, u (x i - y) ≤ ((↑(N m) - countIn (thickening r (Λ m)ᶜ) x) * ∫ (y : Space), u y) + ↑(N m) * δ
  --> x : Fin (N m) → Space
  obtain ⟨hs, hs1⟩ := hs
  --> hs : 0 ≤ s;  hs1 : s ≤ 1
  have : 0 ≤ 2 - s := by linarith
  unfold netEnergy
  --> ⊢ ((pairSum u x - (1 - s) * ρ * ∑ i, ∫ (y : Space) in Ω m, u (x i - y)) + ((1 - s) * ρ) ^ 2 / 2 * ∫ (z : Space) (y : Space) in Ω m, u (z - y)) + … ≤ ((pairSum u x - ρ * ∑ i, ∫ (y : Space) in Ω m, u (x i - y)) + ρ ^ 2 / 2 * ∫ (z : Space) (y : Space) in Ω m, u (z - y)) + ↑(N m) * (2 * ρ * δ)
  linear_combination s * (2 - s) * ρ / 2 * hself + s * ρ * hpot x +
    N m * ρ * δ / 2 * sq_nonneg (2 - s)

/-- **The background can be removed.** The Coulomb energy controls the screened repulsion of the
point charges alone. Of the two constants, the first is the self-energy of the long-ranged part, and
the second is the Hartree energy of the screened part. -/
theorem pairSum_screened_le (hα : 0 < α) (hε : 0 < ε) :
    ∀ᶠ m in atTop, ∀ x : Fin (N m) → Space, x.Injective →
      pairSum (screened α) x ≤
        netEnergy (screened 0) ρ (Ω m) x + N m * (α / √π + π * ρ / (2 * α ^ 2) + ε) := by
  filter_upwards [B.netEnergy_dilute_le (integrable_screened hα) (coulombPart_nonneg _) 0
    (s := 1) (by simp) hε] with m hm x hx
  --> m : ℕ
  --> hm : ∀ (x : Fin (N m) → Space), netEnergy (screened α) ((1 - 1) * ρ) (Ω m) x + (ρ * ∫ (y : Space), screened α y) * (1 * countIn (thickening 0 (Λ m)ᶜ) x - 1 ^ 2 * ↑(N m) / 2) ≤ netEnergy (screened α) ρ (Ω m) x + ↑(N m) * ε
  --> x : Fin (N m) → Space;  hx : Function.Injective x
  have h := hm x
  --> h : netEnergy (screened α) ((1 - 1) * ρ) (Ω m) x + (ρ * ∫ (y : Space), screened α y) * (1 * countIn (thickening 0 (Λ m)ᶜ) x - 1 ^ 2 * ↑(N m) / 2) ≤ netEnergy (screened α) ρ (Ω m) x + ↑(N m) * ε
  have hρ := B.density_pos
  --> hρ : 0 < ρ
  grw [netEnergy, integral_screened hα, ← countIn_nonneg] at h
  --> h : ((pairSum (screened α) x - (1 - 1) * ρ * ∑ i, ∫ (y : Space) in Ω m, screened α (x i - y)) + ((1 - 1) * ρ) ^ 2 / 2 * ∫ (z : Space) (y : Space) in Ω m, screened α (z - y)) + ρ * (π / α ^ 2) * (1 * 0 - 1 ^ 2 * ↑(N m) / 2) ≤ …
  linear_combination h + netEnergy_screened_le (Ω := Ω m) le_rfl hα hρ.le (by simp [B.volume_eq]) hx

/-- The Coulomb energy controls the number of charges near or outside the boundary of `Λ m`, with a
coefficient that diverges as `α → 0`. -/
theorem countIn_le (r : ℝ) (hs : s ∈ Icc 0 1) (hα : α ∈ Ioo 0 1) :
    ∀ᶠ m in atTop, ∀ x : Fin (N m) → Space, x.Injective →
      ρ * π * s / α ^ 2 * countIn (thickening r (Λ m)ᶜ) x ≤
        netEnergy (screened 0) ρ (Ω m) x +
          N m * (ρ * π * s / α ^ 2 * (s / 2) + (1 / √π + (1 - s) * ρ * π + 1)) := by
  -- Screen the potential at the long range `1 / α`, and remove a fraction `s` of the background.
  filter_upwards [B.netEnergy_dilute_le (integrable_screened hα.1) (coulombPart_nonneg _) r hs
    one_pos] with m hm x hx
  --> m : ℕ
  --> hm : ∀ (x : Fin (N m) → Space), netEnergy (screened α) ((1 - s) * ρ) (Ω m) x + (ρ * ∫ (y : Space), screened α y) * (s * countIn (thickening r (Λ m)ᶜ) x - s ^ 2 * ↑(N m) / 2) ≤ netEnergy (screened α) ρ (Ω m) x + ↑(N m) * 1
  --> x : Fin (N m) → Space;  hx : Function.Injective x
  have hρ := B.density_pos.le
  --> hρ : 0 ≤ ρ
  have hρ' := mul_nonneg (sub_nonneg.2 hs.2) hρ
  --> hρ' : 0 ≤ (1 - s) * ρ
  have hΩ : volume (Ω m) ≠ ⊤ := by simp [B.volume_eq]
  -- Then screen it at the range 1, so that the rest has a lower bound that doesn't depend on `α`.
  have h := neg_mul_integral_le_netEnergy (integrable_screened one_pos)
    (coulombPart_nonneg _) hρ' (Ω m) x
  --> h : -((1 - s) * ρ * (↑(N m) * ∫ (y : Space), screened 1 y)) ≤ netEnergy (screened 1) ((1 - s) * ρ) (Ω m) x
  rw [integral_screened one_pos] at h
  --> h : -((1 - s) * ρ * (↑(N m) * (π / 1 ^ 2))) ≤ netEnergy (screened 1) ((1 - s) * ρ) (Ω m) x
  rw [integral_screened hα.1] at hm
  --> hm : ∀ (x : Fin (N m) → Space), … + ρ * (π / α ^ 2) * … ≤ …
  linear_combination hm x + h + netEnergy_screened_le le_rfl hα.1 hρ hΩ hx +
    netEnergy_screened_le hα.1.le hα.2 hρ' hΩ hx

end Background

end Jellium

end Jellium.Lower.Electrostatics

section Jellium.Lower.Charge

/-!
# The Fourier components of the net charge

If a potential is a mixture of plane waves with weights `v`, the energy of the point charges and
their background is `∫ v(q) |ρ_q|² / 2`, less the self-energies (`integral_mul_netCharge_sq`).

This connects the potential energy with the structure factor, which sum rules and the uncertainty
principle bound from below. Since `ρ_q` includes the background, no peak at `q = 0` has to be
subtracted.
-/

open MeasureTheory Real
open scoped ComplexConjugate RealInnerProductSpace

namespace Jellium

/-- The potential that is a mixture of plane waves with the weights `f`. -/
noncomputable def cosTransform (f : Space → ℝ) (r : Space) : ℝ := ∫ q, f q * cos ⟪q, r⟫

variable {N : ℕ} (ρ : ℝ) (Ω : Set Space) (x : Fin N → Space)

/-- The energy in the potential `F` of unit charges at `x` and a charge density `-ρ` on `Ω`. -/
noncomputable def netSum (F : Space → ℝ) : ℝ := ∑ i, F (x i) - ρ * ∫ y in Ω, F y

/-- The Fourier component `ρ_q` of unit charges at `x` and a charge density `-ρ` on `Ω`. -/
noncomputable def netCharge (q : Space) : ℂ :=
  ∑ i, fourierWave q (x i) - ρ * ∫ y in Ω, fourierWave q y

@[fun_prop]
theorem measurable_netCharge : Measurable fun p : (Fin N → Space) × _ => netCharge ρ Ω p.1 p.2 :=
  .sub (by fun_prop) <|
    (measurable_fourierWave.stronglyMeasurable.integral_prod_right'.measurable.comp
      measurable_snd).const_mul _

theorem norm_netCharge_le (q : Space) : ‖netCharge ρ Ω x q‖ ≤ N + ‖ρ‖ * volume.real Ω := by
  grw [netCharge, norm_sub_le, norm_sum_le, norm_mul, norm_integral_le_integral_norm]
  --> ⊢ ∑ i, ‖fourierWave q (x i)‖ + ‖↑ρ‖ * ∫ (a : Space) in Ω, ‖fourierWave q a‖ ≤ ↑N + ‖ρ‖ * volume.real Ω
  simp

theorem memLp_netCharge : MemLp (netCharge ρ Ω x) ⊤ :=
  memLp_top_of_bound (Measurable.aestronglyMeasurable (by fun_prop)) _
    (.of_forall (norm_netCharge_le ρ Ω x))

theorem re_hat_ofReal {v : Space → ℝ} (hv : Integrable v) (r : Space) :
    (hat (v ·) r).re = ∫ q, v q * cos ⟪q, r⟫ :=
  (integral_re (integrable_fourierWave_mul (k := fun _ => r) (x := (·)) hv.ofReal)).symm.trans <| by
    --> ⊢ ∫ (x : Space), RCLike.re (fourierWave r x * ↑(v x)) ∂volume = ∫ (q : Space), v q * cos ⟪q, r⟫
    simp [fourierWave, Complex.exp_re, mul_comm, real_inner_comm]

variable {Ω} (hΩ : volume Ω ≠ ⊤) {g : Space → ℂ}
include hΩ

/-- The net charge in a potential, as an integral over its Fourier components. -/
theorem netSum_re_hat (hg : Integrable g) :
    netSum ρ Ω x (fun y => (hat g y).re) = (∫ q, netCharge ρ Ω x q * g q).re := by
  have := isFiniteMeasure_restrict.2 hΩ
  --> this : IsFiniteMeasure (volume.restrict Ω)
  have hi : Integrable (fun p : Space × Space => fourierWave p.1 p.2 * g p.1)
      (volume.prod (volume.restrict Ω)) :=
    integrable_fourierWave_mul (hg.comp_fst _)
  have hx (i) (_ : i ∈ Finset.univ) : Integrable fun q => fourierWave q (x i) * g q :=
    integrable_fourierWave_mul hg
  have hhat (y) : hat g y = ∫ q, fourierWave q y * g q := by simp only [hat, fourierWave_comm y]
  simp only [netSum, hhat, netCharge, sub_mul, Finset.sum_mul, mul_assoc, ← integral_mul_const]
  --> ⊢ ∑ x_1, (∫ (q : Space), fourierWave q (x x_1) * g q).re - ρ * ∫ (y : Space) in Ω, (∫ (q : Space), fourierWave q y * g q).re = (∫ (q : Space), ∑ i, fourierWave q (x i) * g q - ↑ρ * ∫ (a : Space) in Ω, fourierWave q a * g q).re
  rw [integral_sub (integrable_finsetSum _ hx) (hi.integral_prod_left.const_mul _),
    integral_finsetSum _ hx, integral_const_mul, integral_integral_swap hi, Complex.sub_re,
    Complex.re_sum, Complex.re_ofReal_mul]
  --> ⊢ … = ∑ i, (∫ (a : Space), fourierWave a (x i) * g a).re - ρ * (∫ (y : Space) in Ω, ∫ (x : Space), fourierWave (x, y).1 (x, y).2 * g (x, y).1).re
  exact congrArg (_ - ρ * ·) (integral_re hi.integral_prod_right)

/-- The net charge in a potential that is centred at `R`, as a Fourier transform in `R`. -/
theorem netSum_re_hat_sub (hg : Integrable g) (R : Space) :
    netSum ρ Ω x (fun y => (hat g (y - R)).re) = (hat (netCharge ρ Ω x * g) (-R)).re := by
  have h (y) : hat g (y - R) = hat (fun q => fourierWave (-R) q * g q) y := by
    simp only [hat, sub_eq_add_neg, fourierWave_comm (y + _), fourierWave_add, fourierWave_comm y,
      fourierWave_comm (-R), mul_assoc]
  simp only [h]
  --> ⊢ (netSum ρ Ω x fun y => (hat (fun q => fourierWave (-R) q * g q) y).re) = (hat (netCharge ρ Ω x * g) (-R)).re
  rw [netSum_re_hat ρ x hΩ (integrable_fourierWave_mul hg)]
  --> ⊢ (∫ (q : Space), netCharge ρ Ω x q * (fourierWave (-R) q * g q)).re = (hat (netCharge ρ Ω x * g) (-R)).re
  simp only [hat, Pi.mul_apply, mul_left_comm]

/-- The double sum over the net charge counts each pair twice, and each electron's self-energy
once. -/
theorem netSum_netSum {w : Space → ℝ} {C : ℝ} (hw : Measurable w) (hC : ∀ y, ‖w y‖ ≤ C)
    (hsymm : ∀ y z, w (y - z) = w (z - y)) :
    netSum ρ Ω x (fun z => netSum ρ Ω x fun y => w (y - z)) = 2 * netEnergy w ρ Ω x + N * w 0 := by
  have := isFiniteMeasure_restrict.2 hΩ
  --> this : IsFiniteMeasure (volume.restrict Ω)
  have hi : Integrable (fun p : Space × Space => w (p.1 - p.2))
      ((volume.restrict Ω).prod (volume.restrict Ω)) :=
    .of_bound (Measurable.aestronglyMeasurable (by fun_prop)) C (.of_forall fun _ => hC _)
  have hx (i) (_ : i ∈ Finset.univ) : Integrable (fun z => w (x i - z)) (volume.restrict Ω) :=
    .of_bound (Measurable.aestronglyMeasurable (by fun_prop)) C (.of_forall fun _ => hC _)
  simp only [netSum, netEnergy, Finset.sum_sub_distrib, ← Finset.mul_sum]
  --> ⊢ (∑ x_1, ∑ x_2, w (x x_2 - x x_1) - ρ * ∑ i, ∫ (y : Space) in Ω, w (y - x i)) - ρ * ∫ (y : Space) in Ω, ∑ x_1, w (x x_1 - y) - ρ * ∫ (y_1 : Space) in Ω, w (y_1 - y) = 2 * ((pairSum w x - ρ * ∑ i, ∫ (y : Space) in Ω, w (x i - y)) + ρ ^ 2 / 2 * ∫ (z : Space) (y : Space) in Ω, w (z - y)) + ↑N * w 0
  rw [integral_sub (integrable_finsetSum _ hx) (hi.integral_prod_right.const_mul _),
    integral_finsetSum _ hx, integral_const_mul, ← integral_integral_swap hi, Finset.sum_comm,
    sum_sum_eq_pairSum hsymm,
    Finset.sum_congr rfl fun i _ => integral_congr_ae (.of_forall fun y => hsymm y (x i))]
  --> ⊢ 2 * pairSum w x + ↑N * w 0 - ρ * ∑ i, ∫ (a : Space) in Ω, w (x i - a) ∂volume - ρ * ((∑ i, ∫ (a : Space) in Ω, w (x i - a)) - ρ * ∫ (x : Space) (y : Space) in Ω, w ((x, y).1 - (x, y).2)) = …
  ring

/-- The energy for a mixture of plane waves, with weights of either sign. -/
theorem integral_mul_netCharge_sq {v : Space → ℝ} (h : Integrable v) :
    ∫ q, v q * ‖netCharge ρ Ω x q‖ ^ 2 =
      2 * netEnergy (fun r => ∫ q, v q * cos ⟪q, r⟫) ρ Ω x + N * ∫ q, v q := by
  have hv : Integrable fun q => (v q : ℂ) := h.ofReal
  have hm := (continuous_hat hv).measurable.re
  --> hm : Measurable fun x => RCLike.re (hat (fun q => ↑(v q)) x)
  have hC (y) := (Complex.abs_re_le_norm _).trans (norm_hat_le (v ·) y)
  --> hC : ∀ (y : Space), |(hat (fun x => ↑(v x)) y).re| ≤ ∫ (x : Space), ‖↑(v x)‖
  have hneg (g y) : (hat g (-y)).re = (hat (fun q => conj (g q)) y).re := by
    rw [← Complex.conj_re, conj_hat, neg_neg]
  -- The right side is a double sum over the net charge.
  have key := netSum_netSum ρ x hΩ (w := fun y => (hat (v ·) y).re) hm hC fun y z => by
    --> y z : Space  ⊢ (hat (fun x => ↑(v x)) (y - z)).re = (hat (fun x => ↑(v x)) (z - y)).re
    simpa using hneg (v ·) (z - y)
  -- The inner sum gives one factor `ρ_q`, and the outer sum gives its conjugate.
  --> key : (netSum ρ Ω x fun z => netSum ρ Ω x fun y => (hat (fun x => ↑(v x)) (y - z)).re) = 2 * netEnergy (fun y => (hat (fun x => ↑(v x)) y).re) ρ Ω x + ↑N * (hat (fun x => ↑(v x)) 0).re
  have hsq (q) : netCharge ρ Ω x q * conj (netCharge ρ Ω x q * v q) =
      (v q * ‖netCharge ρ Ω x q‖ ^ 2 : ℝ) := by
    simp [mul_comm _ (v q : ℂ), mul_left_comm _ (v q : ℂ), Complex.mul_conj']
  simp only [netSum_re_hat_sub ρ x hΩ hv, hneg] at key
  --> key : (netSum ρ Ω x fun z => (hat (fun q => (starRingEnd ℂ) ((netCharge ρ Ω x * fun x => ↑(v x)) q)) z).re) = …
  have hi := Complex.conjCLE.integrable_comp_iff.2 (hv.mul_of_top_right (memLp_netCharge ρ Ω x))
  --> hi : Integrable (fun a => Complex.conjCLE ((netCharge ρ Ω x * fun q => ↑(v q)) a)) volume
  rw [netSum_re_hat ρ x hΩ (by exact hi)] at key
  --> key : (∫ (q : Space), netCharge ρ Ω x q * …).re = …
  simpa only [Pi.mul_apply, hsq, integral_complex_ofReal, Complex.ofReal_re, re_hat_ofReal h,
    inner_zero_right, cos_zero, mul_one] using key

end Jellium

end Jellium.Lower.Charge

section Jellium.Lower.Bulk

/-!
# From jellium to a bulk of fermions with a short-ranged repulsion

If `b` is not a lower bound, there are ever larger states with energy per electron below `b`.
Electrostatics confines them to a volume `N / ρ + o(N)` (`exists_bulk_of_not_isLowerBound`), and
bounds their energy for every screened repulsion, without any background (`Bulk.EnergyLE.screened`).
All lower bounds start here.

The results are collected in the structure `Bulk`. From then on we can forget the shape of the
background: to prove a bound, it is enough to show that no bulk has so low an energy.
-/

open MeasureTheory Set Real Filter Metric Topology
open scoped Pointwise

namespace Jellium

section Mean

variable {N up : ℕ} {ψ : (Fin N → Space) → ℝ}

/-! ### Means in a state -/

/-- The mean energy of `ψ` for the pair potential `u`. -/
noncomputable def pairEnergy (u : Space → ℝ) (ψ : (Fin N → Space) → ℝ) : ℝ :=
  ∫ x, pairSum u x * ψ x ^ 2

/-- The mean number of particles in `s`. -/
noncomputable def meanCount (s : Set Space) (ψ : (Fin N → Space) → ℝ) : ℝ :=
  ∫ x, countIn s x * ψ x ^ 2

theorem pairEnergy_nonneg {u : Space → ℝ} (hu : ∀ y, 0 ≤ u y) (ψ : (Fin N → Space) → ℝ) :
    0 ≤ pairEnergy u ψ :=
  integral_nonneg fun x => mul_nonneg (pairSum_nonneg hu x) (sq_nonneg _)

theorem meanCount_nonneg (s : Set Space) (ψ : (Fin N → Space) → ℝ) : 0 ≤ meanCount s ψ :=
  integral_nonneg fun x => mul_nonneg (countIn_nonneg s x) (sq_nonneg _)

theorem zero_le_kinetic (ψ : (Fin N → Space) → ℝ) : 0 ≤ kinetic ψ := by
  unfold kinetic
  --> ⊢ 0 ≤ 1 / 2 * ∫ (x : Fin N → Space), ∑ i, ∑ k, (fderiv ℝ ψ x) (Pi.single i (EuclideanSpace.single k 1)) ^ 2
  positivity

theorem integrable_sq_of_isState (hψ : IsState N up ψ) : Integrable fun x => ψ x ^ 2 :=
  integrable_of_integral_eq_one hψ.2.2.2

/-- Particles almost never coincide. -/
theorem ae_injective_configuration : ∀ᵐ x : Fin N → Space, x.Injective := by
  refine ae_all_iff.2 fun i => ae_all_iff.2 fun j => ?_
  --> i j : Fin N  ⊢ ∀ᵐ (a : Fin N → Space), a i = a j → i = j
  obtain h | h := eq_or_ne i j
  --> h : i = j
  · simp [h]
  --> h : i ≠ j
  filter_upwards [(ae_comp_linearMap_mem_iff (.proj i - .proj j : (Fin N → Space) →ₗ[ℝ] Space)
    volume volume (fun y => ⟨Pi.single i y, by simp [h]⟩) (measurableSet_singleton 0).compl).2
    (Measure.ae_ne _ 0)] with x hx hij
  --> x : Fin N → Space;  hx : (LinearMap.proj i - LinearMap.proj j) x ∈ {0}ᶜ;  hij : x i = x j
  simp [hij] at hx

/-- In a background of density `ρ` on `Ω`, the energy of `ψ` is at most `E`. -/
structure EnergyAtMost (ρ : ℝ) (Ω : Set Space) (ψ : (Fin N → Space) → ℝ) (E : ℝ) : Prop where
  integrable : Integrable fun x => netEnergy (screened 0) ρ Ω x * ψ x ^ 2
  le : energy (netEnergy (screened 0) ρ Ω) ψ ≤ E

/-- The potential energy of the problem is the `netEnergy` of the Coulomb potential. -/
theorem energyAtMost_region {e : Fin 3 → Space} (he : 0 < cellVolume e) {n : ℕ} {E : ℝ}
    (hψ : IsState N up ψ) (h : energy (potential e n) ψ ≤ E) :
    EnergyAtMost (1 / cellVolume e) (region e n) ψ E := by
  have hV : potential (N := N) e n = netEnergy (screened 0) (1 / cellVolume e) (region e n) := by
    ext x
    --> x : Fin N → Space  ⊢ potential e n x = netEnergy (screened 0) (1 / cellVolume e) (region e n) x
    simp [netEnergy, potential, pairSum, screened_zero, backgroundPotential_eq n he,
      backgroundEnergy_eq n he, Finset.mul_sum]
  exact ⟨hV ▸ integrable_potential_mul n he (f := fun x => ψ x ^ 2) (hψ.1.continuous.pow 2)
    (hψ.2.1.comp_left (g := (· ^ 2)) (by simp)), hV ▸ h⟩

/-- If the Coulomb energy bounds `F` in every configuration, then the total energy of a state bounds
its kinetic energy plus the mean of `F`. -/
theorem EnergyAtMost.kinetic_add_le {ρ E c : ℝ} {Ω : Set Space} (hE : EnergyAtMost ρ Ω ψ E)
    (hψ : IsState N up ψ) {F : (Fin N → Space) → ℝ} (h0 : ∀ x, 0 ≤ F x)
    (h : ∀ x, x.Injective → F x ≤ netEnergy (screened 0) ρ Ω x + c) :
    kinetic ψ + ∫ x, F x * ψ x ^ 2 ≤ E + c := by
  obtain ⟨hV, hE⟩ := hE
  --> hV : Integrable (fun x => netEnergy (screened 0) ρ Ω x * ψ x ^ 2) volume
  --> hE : energy (netEnergy (screened 0) ρ Ω) ψ ≤ E
  have hc := (integrable_sq_of_isState hψ).const_mul c
  --> hc : Integrable (fun x => c * ψ x ^ 2) volume
  have key := integral_mono_of_nonneg (f := fun x => F x * ψ x ^ 2)
    (.of_forall fun x => mul_nonneg (h0 x) (sq_nonneg _)) (hV.add hc) <| by
      --> ⊢ (fun x => F x * ψ x ^ 2) ≤ᵐ[volume] (fun x => netEnergy (screened 0) ρ Ω x * ψ x ^ 2) + fun x => c * ψ x ^ 2
      filter_upwards [ae_injective_configuration] with x hx
      --> x : Fin N → Space;  hx : Function.Injective x
      --> ⊢ F x * ψ x ^ 2 ≤ ((fun x => netEnergy (screened 0) ρ Ω x * ψ x ^ 2) + fun x => c * ψ x ^ 2) x
      grw [h x hx, add_mul, Pi.add_apply]
  --> key : ∫ (a : Fin N → Space), F a * ψ a ^ 2 ≤ ∫ (a : Fin N → Space), ((fun x => netEnergy (screened 0) ρ Ω x * ψ x ^ 2) + fun x => c * ψ x ^ 2) a
  rw [integral_add' hV hc, integral_const_mul, hψ.2.2.2] at key
  --> key : ∫ (a : Fin N → Space), F a * ψ a ^ 2 ≤ (∫ (a : Fin N → Space), netEnergy (screened 0) ρ Ω a * ψ a ^ 2) + c * 1
  unfold energy at hE
  --> hE : kinetic ψ + ∫ (x : Fin N → Space), netEnergy (screened 0) ρ Ω x * ψ x ^ 2 ≤ E
  linarith

end Mean

/-! ### The thermodynamic limit -/

/-- A thermodynamic limit of electrons at density `ρ`: ever larger states that are confined, apart
from a vanishing fraction of the electrons, to sets of volume `N / ρ + o(N)`. -/
structure Bulk (ρ : ℝ) where
  /-- The number of electrons. -/
  N : ℕ → ℕ
  /-- The number of electrons with spin up. -/
  up : ℕ → ℕ
  /-- The states. -/
  ψ (m : ℕ) : (Fin (N m) → Space) → ℝ
  /-- The sets to which the states are confined. -/
  Λ : ℕ → Set Space
  /-- The slightly smaller sets that hold the positive charge. -/
  Ω : ℕ → Set Space
  background : Background ρ N Ω Λ
  tendsto_card : Tendsto N atTop atTop
  isState m : IsState (N m) (up m) (ψ m)
  measurableSet m : MeasurableSet (Λ m)
  /-- Few electrons are within a distance `r` of the outside of `Λ m`. -/
  confined r : Tendsto (fun m => meanCount (thickening r (Λ m)ᶜ) (ψ m) / N m) atTop (𝓝 0)

namespace Bulk

variable {ρ b α ε : ℝ} (B : Bulk ρ)

include B in
theorem density_pos : 0 < ρ := B.background.density_pos

theorem card_pos (m : ℕ) : 0 < B.N m := B.background.card_pos m

theorem volume_ne_top (m : ℕ) : volume (B.Λ m) ≠ ⊤ := B.background.volume_ne_top m

theorem tendsto_volume : Tendsto (fun m => volume.real (B.Λ m) / B.N m) atTop (𝓝 (1 / ρ)) :=
  B.background.tendsto_volume

/-- The energy per electron is at most `b`. -/
def EnergyLE (b : ℝ) : Prop := ∀ m, EnergyAtMost ρ (B.Ω m) (B.ψ m) (B.N m * b)

/-- A bound on the energy of a bulk gives one for each screened repulsion, without the
background. -/
protected theorem EnergyLE.screened {B : Bulk ρ} (h : B.EnergyLE b) (hα : 0 < α) (hε : 0 < ε) :
    ∀ᶠ m in atTop, (kinetic (B.ψ m) + pairEnergy (screened α) (B.ψ m)) / B.N m ≤
      b + α / √π + π * ρ / (2 * α ^ 2) + ε := by
  filter_upwards [B.background.pairSum_screened_le hα hε] with m hm
  --> m : ℕ
  --> hm : ∀ (x : Fin (B.N m) → Space), Function.Injective x → pairSum (screened α) x ≤ netEnergy (screened 0) ρ (B.Ω m) x + ↑(B.N m) * (α / √π + π * ρ / (2 * α ^ 2) + ε)
  rw [div_le_iff₀ (Nat.cast_pos.2 (B.card_pos m)), pairEnergy]
  --> ⊢ kinetic (B.ψ m) + ∫ (x : Fin (B.N m) → Space), pairSum (screened α) x * B.ψ m x ^ 2 ≤ (b + α / √π + π * ρ / (2 * α ^ 2) + ε) * ↑(B.N m)
  linear_combination (h m).kinetic_add_le (B.isState m) (pairSum_nonneg (coulombPart_nonneg _)) hm

end Bulk

section Cell

variable {e : Fin 3 → Space}

/-! ### Jellium has such a limit -/

/-- Seen from afar, a margin of `√n` around the region is only a thin skin. -/
theorem thickening_region_subset {n : ℕ} (hn : 0 < n) :
    thickening √n (region e n) ⊆ (n : ℝ) • cthickening (√n)⁻¹ (region e 1) := fun z hz => by
  --> ⊢ z ∈ ↑n • cthickening (√↑n)⁻¹ (region e 1)
  obtain ⟨_, ⟨t, ht, rfl⟩, hd⟩ := mem_thickening_iff.1 hz
  --> t : Fin 3 → ℝ;  ht : t ∈ Icc 0 fun x => ↑n;  hd : dist z ((fun t => ∑ k, t k • e k) t) < √↑n
  rw [mem_smul_set_iff_inv_smul_mem₀ (by positivity)]
  --> ⊢ (↑n)⁻¹ • z ∈ cthickening (√↑n)⁻¹ (region e 1)
  refine mem_cthickening_of_dist_le _ ((n : ℝ)⁻¹ • ∑ k, t k • e k) _ _
    ⟨(n : ℝ)⁻¹ • t, ⟨smul_nonneg (by positivity) ht.1, fun k => ?_⟩, ?_⟩ ?_
  --> k : Fin 3  ⊢ ((↑n)⁻¹ • t) k ≤ (fun x => ↑1) k
  · simpa using inv_mul_le_one_of_le₀ (ht.2 k) n.cast_nonneg
  --> ⊢ (fun t => ∑ k, t k • e k) ((↑n)⁻¹ • t) = (↑n)⁻¹ • ∑ k, t k • e k
  · simp [Finset.smul_sum, mul_smul]
  --> ⊢ dist ((↑n)⁻¹ • z) ((↑n)⁻¹ • ∑ k, t k • e k) ≤ (√↑n)⁻¹
  · grw [dist_smul₀, hd.le]
    --> ⊢ ‖(↑n)⁻¹‖ * √↑n ≤ (√↑n)⁻¹
    simp [inv_mul_eq_div, sqrt_div_self]

/-- A margin of width `√n` adds little to the volume of the region. -/
theorem exists_background (he : 0 < cellVolume e) {n : ℕ → ℕ} (hn : Tendsto n atTop atTop)
    (h0 : ∀ m, 0 < n m) :
    ∃ Λ : ℕ → Set Space, (∀ m, MeasurableSet (Λ m)) ∧
      Background (1 / cellVolume e) (fun m => n m ^ 3) (fun m => region e (n m)) Λ := by
  have hK (m) : IsCompact ((n m : ℝ) • cthickening (√(n m))⁻¹ (region e 1)) :=
    (isCompact_region e 1).cthickening.smul _
  have hs : Tendsto (fun m => √(n m)) atTop atTop :=
    tendsto_sqrt_atTop.comp (tendsto_natCast_atTop_atTop.comp hn)
  refine ⟨_, fun m => (hK m).measurableSet, by positivity, fun m => pow_pos (h0 m) 3,
    fun m => measurableSet_region .., fun m => by simp [volume_region _ he],
    fun m => (hK m).measure_ne_top, fun r => (hs.eventually_ge_atTop r).mono fun m hm =>
      (thickening_mono hm _).trans (thickening_region_subset (h0 m)), ?_⟩
  --> ⊢ Tendsto (fun m => volume.real (↑(n m) • cthickening (√↑(n m))⁻¹ (region e 1)) / ↑(n m ^ 3)) atTop (𝓝 (1 / (1 / cellVolume e)))
  simpa [Measure.real, volume_region _ he, he.le, (h0 _).ne', Function.comp_def] using
    (ENNReal.tendsto_toReal (volume_region_ne_top e 1)).comp
      ((tendsto_measure_cthickening_of_isCompact (isCompact_region e 1)).comp hs.inv_tendsto_atTop)

/-- States of bounded energy per electron stay close to the background. -/
theorem Background.confined {ρ b : ℝ} {N up : ℕ → ℕ} {Ω Λ : ℕ → Set Space} (B : Background ρ N Ω Λ)
    {ψ : ∀ m, (Fin (N m) → Space) → ℝ} (hψ : ∀ m, IsState (N m) (up m) (ψ m))
    (hb : ∀ m, EnergyAtMost ρ (Ω m) (ψ m) (N m * b)) (r : ℝ) :
    Tendsto (fun m => meanCount (thickening r (Λ m)ᶜ) (ψ m) / N m) atTop (𝓝 0) := by
  refine tendsto_order.2 ⟨fun a ha => .of_forall fun m =>
    ha.trans_le (div_nonneg (meanCount_nonneg ..) (by positivity)), fun ε hε => ?_⟩
  --> ε : ℝ;  hε : ε > 0  ⊢ ∀ᶠ (b : ℕ) in atTop, meanCount (thickening r (Λ b)ᶜ) (ψ b) / ↑(N b) < ε
  obtain ⟨s, hs, hlt⟩ := exists_between (lt_min hε one_pos)
  --> s : ℝ;  hs : 0 < s;  hlt : s < min ε 1
  obtain ⟨hsε, hs1⟩ := lt_min_iff.1 hlt
  --> hsε : s < ε;  hs1 : s < 1
  have hρ := B.density_pos
  -- The price of leaving diverges as `α → 0`. Choose `α` so that a fraction `s / 2` of the
  -- electrons would use up all the energy.
  --> hρ : 0 < ρ
  have hlim : Tendsto (fun α => ρ * π * s / α ^ 2 * (s / 2)) (𝓝[>] 0) atTop := by
    refine .atTop_mul_const (by positivity) (.const_mul_atTop (by positivity) ?_)
    --> ⊢ Tendsto (fun α => (α ^ 2)⁻¹) (𝓝[>] 0) atTop
    simpa [Function.comp_def] using
      (tendsto_pow_atTop two_ne_zero).comp (tendsto_inv_nhdsGT_zero (𝕜 := ℝ))
  obtain ⟨α, hlarge, hα, hα1⟩ :=
    ((hlim.eventually_ge_atTop (b + (1 / √π + (1 - s) * ρ * π + 1))).and
      (Ioo_mem_nhdsGT one_pos)).exists
  -- Then the mean of the classical inequality allows at most a fraction `s` to leave.
  --> α : ℝ;  hlarge : b + (1 / √π + (1 - s) * ρ * π + 1) ≤ ρ * π * s / α ^ 2 * (s / 2);  hα : 0 < α
  --> hα1 : α < 1
  filter_upwards [B.countIn_le r ⟨hs.le, hs1.le⟩ ⟨hα, hα1⟩] with m hm
  --> m : ℕ
  --> hm : ∀ (x : Fin (N m) → Space), Function.Injective x → ρ * π * s / α ^ 2 * countIn (thickening r (Λ m)ᶜ) x ≤ netEnergy (screened 0) ρ (Ω m) x + ↑(N m) * (ρ * π * s / α ^ 2 * (s / 2) + (1 / √π + (1 - s) * ρ * π + 1))
  --> ⊢ meanCount (thickening r (Λ m)ᶜ) (ψ m) / ↑(N m) < ε
  have hc : 0 < ρ * π * s / α ^ 2 := by positivity
  have h := (hb m).kinetic_add_le (hψ m) (fun x => mul_nonneg hc.le (countIn_nonneg _ x)) hm
  --> h : kinetic (ψ m) + ∫ (x : Fin (N m) → Space), ρ * π * s / α ^ 2 * countIn (thickening r (Λ m)ᶜ) x * ψ m x ^ 2 ≤ ↑(N m) * b + ↑(N m) * (ρ * π * s / α ^ 2 * (s / 2) + (1 / √π + (1 - s) * ρ * π + 1))
  simp_rw [mul_assoc _ (countIn _ _), integral_const_mul] at h
  --> h : kinetic (ψ m) + ρ * π * s / α ^ 2 * ∫ (a : Fin (N m) → Space), countIn (thickening r (Λ m)ᶜ) a * ψ m a ^ 2 ≤ …
  refine (div_le_of_le_mul₀ (by positivity) hs.le (le_of_mul_le_mul_left ?_ hc)).trans_lt hsε
  --> ⊢ ρ * π * s / α ^ 2 * meanCount (thickening r (Λ m)ᶜ) (ψ m) ≤ ρ * π * s / α ^ 2 * (s * ↑(N m))
  unfold meanCount
  --> ⊢ ρ * π * s / α ^ 2 * ∫ (x : Fin (N m) → Space), countIn (thickening r (Λ m)ᶜ) x * ψ m x ^ 2 ≤ ρ * π * s / α ^ 2 * (s * ↑(N m))
  linear_combination h + zero_le_kinetic (ψ m) + (N m : ℝ) * hlarge

/-- **Reduction to the bulk.** If `b` is not a lower bound, then some subsequence of sizes `n m`
carries a bulk whose energy per electron is at most `b`. -/
theorem exists_bulk_of_not_isLowerBound (he : 0 < cellVolume e) {up : ℕ → ℕ} {b : ℝ}
    (h : ¬IsLowerBound e up b) :
    ∃ B : Bulk (1 / cellVolume e),
      B.EnergyLE b ∧ ∃ n : ℕ → ℕ, StrictMono n ∧ ∀ m, B.N m = n m ^ 3 ∧ B.up m = up (n m) := by
  -- Infinitely many sizes have a state below `b`.
  obtain ⟨n, growing, fails⟩ :=
    extraction_of_frequently_atTop ((not_eventually.1 h).and_eventually (eventually_gt_atTop 0))
  --> n : ℕ → ℕ;  growing : StrictMono n
  --> fails : ∀ (n_1 : ℕ), (¬∀ (ψ : (Fin (n n_1 ^ 3) → Space) → ℝ), IsState (n n_1 ^ 3) (up (n n_1)) ψ → ↑(n n_1) ^ 3 * b ≤ energy (potential e (n n_1)) ψ) ∧ 0 < n n_1
  push Not at fails
  --> fails : ∀ (n_1 : ℕ), (∃ ψ, IsState (n n_1 ^ 3) (up (n n_1)) ψ ∧ energy (potential e (n n_1)) ψ < ↑(n n_1) ^ 3 * b) ∧ 0 < n n_1
  choose fails pos using fails
  --> fails : ∀ (n_1 : ℕ), ∃ ψ, IsState (n n_1 ^ 3) (up (n n_1)) ψ ∧ energy (potential e (n n_1)) ψ < ↑(n n_1) ^ 3 * b
  --> pos : ∀ (n_1 : ℕ), 0 < n n_1
  choose ψ state below using fails
  --> ψ : (n_1 : ℕ) → (Fin (n n_1 ^ 3) → Space) → ℝ
  --> state : ∀ (n_1 : ℕ), IsState (n n_1 ^ 3) (up (n n_1)) (ψ n_1)
  --> below : ∀ (n_1 : ℕ), energy (potential e (n n_1)) (ψ n_1) < ↑(n n_1) ^ 3 * b
  have low (m) := energyAtMost_region (E := (n m ^ 3 : ℕ) * b) he (state m) (mod_cast (below m).le)
  -- With so little energy, nearly all the electrons stay close to the background.
  --> low : ∀ (m : ℕ), EnergyAtMost (1 / cellVolume e) (region e (n m)) (ψ m) (↑(n m ^ 3) * b)
  obtain ⟨Λ, hΛ, background⟩ := exists_background he growing.tendsto_atTop pos
  --> Λ : ℕ → Set Space;  hΛ : ∀ (m : ℕ), MeasurableSet (Λ m)
  --> background : Background (1 / cellVolume e) (fun m => n m ^ 3) (fun m => region e (n m)) Λ
  exact ⟨⟨_, _, ψ, Λ, _, background, (tendsto_pow_atTop three_ne_zero).comp growing.tendsto_atTop,
      state, hΛ, background.confined state low⟩,
    low, n, growing, fun m => ⟨rfl, rfl⟩⟩

end Cell

end Jellium

end Jellium.Lower.Bulk

/-!
----------------------------------------------------------------------------------------------------
# Chapter 22. The sum-rule flow

Sum rules bound the density fluctuations of a ground state, and so what it costs to switch off the
interaction step by step.

* `SumRule.AnySystem`: A sum rule for any Hamiltonian, and how it lowers the Hamiltonian
* `SumRule.Smooth`: Smooth functions with bounded derivatives
* `SumRule.TestFn`: Test functions
* `SumRule.Mollifier`: Mollifiers
* `SumRule.GroundState`: Approximate ground states
* `SumRule.Moments`: The first and third moments of the density fluctuations
* `SumRule.Radial`: Integrals over wave vectors
* `SumRule.Step`: One step of the flow, for finitely many electrons
* `SumRule.Limit`: One step of the flow, in the thermodynamic limit
* `SumRule.Path`: The flow through sums of Gaussians
* `SumRule.Taylor`: Taylor models for sums of exponentials
* `SumRule.Certificate`: The certificate of the flow
-/

section Jellium.Lower.SumRule.AnySystem

/-!
# A sum rule for any Hamiltonian, and how it lowers the Hamiltonian

Let `mₖ` be the `k`-th moment of the excitation energy `ω` in `F ψ`, where `ψ` is a ground state and
`F` is any observable. Since `ω ≥ 0`, the mean of
`(1 - t ω)² (1 + t ω / 2) = 1 - 3 t ω / 2 + t³ ω³ / 2` is nonnegative. The odd moments are means of
commutators, which can be computed, so `m₀ = ⟨F²⟩` can't be small (`moment_inequality`).

This only holds in the ground state, but that is enough for subtracting it from the Hamiltonian
(`le_energy_of_rule`). Nothing here is about electrons. The operators may be unbounded, since the
space need not be complete, and a complex space counts as a real one.

## The rest of this folder

Repeating that subtraction switches off the interaction little by little, which we call the *flow*.
It is exact for long waves, where the plasmon exhausts the sum rules.

* `Smooth`, `TestFn`, `Mollifier` and `GroundState` provide a space on which commutators make sense,
  and approximate ground states in it.
* `Moments` computes the commutators for a wave of the density.
* `Step` and `Limit` take one step, first for `N` electrons and then for the infinite gas.
* `Radial` and `Path` make the conditions explicit for sums of Gaussians, and `Taylor` and
  `Certificate` check them.
-/

open Filter
open scoped RealInnerProductSpace

namespace Jellium.SumRule

/-- **The inequality `3 t m₁ / 2 ≤ m₀ + t³ m₃ / 2`**, for a Hamiltonian that is nonnegative in the
sector `V`. With the current `D = [F, H]`, the moments are `m₁ = ⟨[D, F]⟩ / 2` and
`m₃ = ⟨[[H, D], D]⟩ / 2`. The last term vanishes in a ground state of energy 0. -/
theorem moment_inequality {E : Type*} [NormedAddCommGroup E] [InnerProductSpace ℝ E]
    {V : Submodule ℝ E} {H F D : E →ₗ[ℝ] E} (hH : H.IsSymmetric) (hF : F.IsSymmetric)
    (current : ∀ φ, H (F φ) = F (H φ) - D φ) (sector : ∀ φ ∈ V, H φ ∈ V ∧ F φ ∈ V)
    (nonneg : ∀ φ ∈ V, 0 ≤ ⟪φ, H φ⟫) {ψ : E} (hψ : ψ ∈ V) {t : ℝ} (ht : 0 ≤ t) :
    3 * t / 2 * -⟪F ψ, D ψ⟫ ≤ ‖F ψ‖ ^ 2 + t ^ 3 / 2 * (⟪D ψ, H (D ψ)⟫ + ⟪D (D ψ), H ψ⟫) +
      ⟪(t / 2) • F (F ψ) + t ^ 2 • F (D ψ) - (t ^ 3 / 2) • D (D ψ), H ψ⟫ := by
  obtain ⟨hHψ, hFψ⟩ := sector ψ hψ
  --> hHψ : H ψ ∈ V;  hFψ : F ψ ∈ V
  have hD : D ψ ∈ V := by simpa [current] using sub_mem (sector _ hHψ).2 (sector _ hFψ).1
  -- Both the norm and the excitation energy of `(1 - t ω) F ψ` are nonnegative.
  have norm := real_inner_self_nonneg (x := F ψ + t • D ψ)
  --> norm : 0 ≤ ⟪F ψ + t • D ψ, F ψ + t • D ψ⟫
  have energy := nonneg _ (add_mem hFψ (V.smul_mem t hD))
  --> energy : 0 ≤ ⟪F ψ + t • D ψ, H (F ψ + t • D ψ)⟫
  have cross := (hH (F ψ) (D ψ)).symm.trans (real_inner_comm ..)
  --> cross : ⟪F ψ, H (D ψ)⟫ = ⟪D ψ, H (F ψ)⟫
  simp only [map_add, map_smul, inner_add_left, inner_add_right, inner_sub_left, inner_sub_right,
    real_inner_smul_left, inner_smul_right, cross, current, hF _ (H ψ), real_inner_comm (F ψ) (D ψ),
    ← real_inner_self_eq_norm_sq] at norm energy ⊢
  --> norm : 0 ≤ ⟪F ψ, F ψ⟫ + t * ⟪F ψ, D ψ⟫ + t * (⟪F ψ, D ψ⟫ + t * ⟪D ψ, D ψ⟫)
  --> energy : 0 ≤ ⟪F ψ, F (H ψ)⟫ + t * ⟪D ψ, F (H ψ)⟫ - (⟪F ψ, D ψ⟫ + t * ⟪D ψ, D ψ⟫) + t * (⟪D ψ, F (H ψ)⟫ - ⟪D ψ, D ψ⟫ + t * ⟪D ψ, H (D ψ)⟫)
  --> ⊢ 3 * t / 2 * -⟪F ψ, D ψ⟫ ≤ ⟪F ψ, F ψ⟫ + … + (t / 2 * ⟪F ψ, F (H ψ)⟫ + t ^ 2 * ⟪D ψ, F (H ψ)⟫ - t ^ 3 / 2 * ⟪D (D ψ), H ψ⟫)
  linear_combination norm + t / 2 * energy

/-- **One step of the flow.** If the energy `H'` is nearly below `H` in the approximate ground
states `ψ n` of `H`, then a lower bound for `H'` is one for the ground energy `E` of `H`. -/
theorem le_energy_of_rule {State : Type*} {H H' : State → ℝ} {ψ : ℕ → State} {E b : ℝ}
    (ground : Tendsto (fun n => H (ψ n)) atTop (nhds E))
    (rule : ∀ ε > 0, ∀ᶠ n in atTop, H' (ψ n) ≤ H (ψ n) + ε) (bound : ∀ n, b ≤ H' (ψ n)) : b ≤ E :=
  le_of_forall_pos_le_add fun ε hε =>
    ge_of_tendsto (ground.add_const ε) ((rule ε hε).mono fun n => (bound n).trans)

end Jellium.SumRule

end Jellium.Lower.SumRule.AnySystem

section Jellium.Lower.SumRule.Smooth

/-!
# Smooth functions with bounded derivatives

Sum rules are identities between commutators of differential operators. The coefficients of these
operators will lie in the ring `Smooth E` of functions all of whose derivatives are bounded. In this
ring, differentiation needs no side conditions. It contains plane waves and Gaussians.
-/

open Real
open scoped ContDiff RealInnerProductSpace BoundedContinuousFunction Shortcuts

noncomputable section

namespace Jellium.SumRule

variable {E E' : Type*} [NormedAddCommGroup E] [NormedSpace ℝ E] [NormedAddCommGroup E']
  [NormedSpace ℝ E']

/-! ### Finitely many derivatives -/

/-- `f` and its directional derivatives of orders below `n` are bounded and differentiable. -/
def BddDerivs : ℕ → (E → ℝ) → Prop
  | 0, _ => True
  | n + 1, f => (∃ C, ∀ x, |f x| ≤ C) ∧ Differentiable ℝ f ∧ ∀ v, BddDerivs n (fderiv ℝ f · v)

namespace BddDerivs

variable {n : ℕ} {f g : E → ℝ}

theorem succ {f' : E → E →L[ℝ] ℝ} {C : ℝ} (hC : ∀ x, |f x| ≤ C) (hf : ∀ x, HasFDerivAt f (f' x) x)
    (h : ∀ v, BddDerivs n (f' · v)) : BddDerivs (n + 1) f :=
  ⟨⟨C, hC⟩, fun x => (hf x).differentiableAt, by simpa only [(hf _).fderiv]⟩

theorem of_succ (h : BddDerivs (n + 1) f) : BddDerivs n f := by
  induction n generalizing f with
  --> h : BddDerivs (0 + 1) f  ⊢ BddDerivs 0 f
  | zero => trivial
  --> ih : ∀ {f : E → ℝ}, BddDerivs (n + 1) f → BddDerivs n f;  h : BddDerivs (n + 1 + 1) f
  --> ⊢ BddDerivs (n + 1) f
  | succ n ih => exact ⟨h.1, h.2.1, fun v => ih (h.2.2 v)⟩

theorem const (c : ℝ) : BddDerivs n fun _ : E => c := by
  induction n generalizing c with
  --> ⊢ BddDerivs 0 fun x => c
  | zero => trivial
  --> ih : ∀ (c : ℝ), BddDerivs n fun x => c  ⊢ BddDerivs (n + 1) fun x => c
  | succ n ih => exact succ (fun _ => le_rfl) (hasFDerivAt_const c) fun _ => ih 0

theorem add (hf : BddDerivs n f) (hg : BddDerivs n g) : BddDerivs n fun x => f x + g x := by
  induction n generalizing f g with
  --> hf : BddDerivs 0 f;  hg : BddDerivs 0 g  ⊢ BddDerivs 0 fun x => f x + g x
  | zero => trivial
  | succ n ih =>
    --> ih : ∀ {f g : E → ℝ}, BddDerivs n f → BddDerivs n g → BddDerivs n fun x => f x + g x
    --> hf : BddDerivs (n + 1) f;  hg : BddDerivs (n + 1) g  ⊢ BddDerivs (n + 1) fun x => f x + g x
    obtain ⟨⟨A, hA⟩, df, hf⟩ := hf
    --> A : ℝ;  hA : ∀ (x : E), |f x| ≤ A;  df : Differentiable ℝ f
    --> hf : ∀ (v : E), BddDerivs n fun x => (fderiv ℝ f x) v
    obtain ⟨⟨B, hB⟩, dg, hg⟩ := hg
    --> B : ℝ;  hB : ∀ (x : E), |g x| ≤ B;  dg : Differentiable ℝ g
    --> hg : ∀ (v : E), BddDerivs n fun x => (fderiv ℝ g x) v
    exact succ (C := A + B) (fun x => by grw [abs_add_le, hA, hB])
      (fun x => (df x).hasFDerivAt.add (dg x).hasFDerivAt) fun v => ih (hf v) (hg v)

theorem mul (hf : BddDerivs n f) (hg : BddDerivs n g) : BddDerivs n fun x => f x * g x := by
  induction n generalizing f g with
  --> hf : BddDerivs 0 f;  hg : BddDerivs 0 g  ⊢ BddDerivs 0 fun x => f x * g x
  | zero => trivial
  | succ n ih =>
    --> ih : ∀ {f g : E → ℝ}, BddDerivs n f → BddDerivs n g → BddDerivs n fun x => f x * g x
    --> hf : BddDerivs (n + 1) f;  hg : BddDerivs (n + 1) g  ⊢ BddDerivs (n + 1) fun x => f x * g x
    have ⟨⟨A, hA⟩, df, hf'⟩ := hf
    --> A : ℝ;  hA : ∀ (x : E), |f x| ≤ A;  df : Differentiable ℝ f
    --> hf' : ∀ (v : E), BddDerivs n fun x => (fderiv ℝ f x) v
    have ⟨⟨B, hB⟩, dg, hg'⟩ := hg
    --> B : ℝ;  hB : ∀ (x : E), |g x| ≤ B;  dg : Differentiable ℝ g
    --> hg' : ∀ (v : E), BddDerivs n fun x => (fderiv ℝ g x) v
    exact succ (fun x => norm_mul_le_of_le (a₁ := f x) (hA x) (hB x))
      (fun x => (df x).hasFDerivAt.mul (dg x).hasFDerivAt)
      fun v => (ih hf.of_succ (hg' v)).add (ih hg.of_succ (hf' v))

theorem comp (hf : BddDerivs n f) (L : E' →L[ℝ] E) : BddDerivs n fun x => f (L x) := by
  induction n generalizing f with
  --> hf : BddDerivs 0 f  ⊢ BddDerivs 0 fun x => f (L x)
  | zero => trivial
  | succ n ih =>
    --> ih : ∀ {f : E → ℝ}, BddDerivs n f → BddDerivs n fun x => f (L x);  hf : BddDerivs (n + 1) f
    --> ⊢ BddDerivs (n + 1) fun x => f (L x)
    obtain ⟨⟨A, hA⟩, df, hf⟩ := hf
    --> A : ℝ;  hA : ∀ (x : E), |f x| ≤ A;  df : Differentiable ℝ f
    --> hf : ∀ (v : E), BddDerivs n fun x => (fderiv ℝ f x) v
    exact succ (fun _ => hA _) (fun x => (df _).hasFDerivAt.comp x L.hasFDerivAt)
      fun v => ih (hf (L v))

/-- Test functions have bounded derivatives. -/
theorem of_hasCompactSupport (hf : ContDiff ℝ ∞ f) (hs : HasCompactSupport f) : BddDerivs n f := by
  induction n generalizing f with
  --> ⊢ BddDerivs 0 f
  | zero => trivial
  | succ n ih =>
    --> ih : ∀ {f : E → ℝ}, ContDiff ℝ ∞ f → HasCompactSupport f → BddDerivs n f  ⊢ BddDerivs (n + 1) f
    have ⟨df, hf'⟩ := contDiff_infty_iff_fderiv.1 hf
    --> df : Differentiable ℝ f;  hf' : ContDiff ℝ ∞ (fderiv ℝ f)
    exact ⟨hs.exists_bound_of_continuous hf.continuous, df,
      fun v => ih (hf'.clm_apply contDiff_const) (hs.fderiv_apply ℝ v)⟩

/-- Plane waves have bounded derivatives. -/
protected theorem cos (L : E →L[ℝ] ℝ) (θ : ℝ) : BddDerivs n fun x => cos (L x + θ) := by
  induction n generalizing θ with
  --> ⊢ BddDerivs 0 fun x => cos (L x + θ)
  | zero => trivial
  | succ n ih =>
    --> ih : ∀ (θ : ℝ), BddDerivs n fun x => cos (L x + θ)  ⊢ BddDerivs (n + 1) fun x => cos (L x + θ)
    refine succ (fun _ => abs_cos_le_one _) (fun x => (L.hasFDerivAt.add_const θ).cos) fun v => ?_
    --> v : E  ⊢ BddDerivs n fun x => (-sin (L x + θ) • L) v
    simpa [← add_assoc, cos_add_pi_div_two] using (ih (θ + π / 2)).mul (const (L v))

end BddDerivs

/-! ### The ring of smooth functions -/

variable (E) in
/-- The functions all of whose derivatives are bounded form an algebra. -/
def smoothSubalgebra : Subalgebra ℝ (E → ℝ) where
  carrier := {f | ∀ n, BddDerivs n f}
  mul_mem' hf hg n := (hf n).mul (hg n)
  add_mem' hf hg n := (hf n).add (hg n)
  algebraMap_mem' c _ := .const c

variable (E) in
/-- A function all of whose derivatives are bounded. -/
def Smooth : Type _ := smoothSubalgebra E
  deriving CommRing, Algebra ℝ

namespace Smooth

instance : FunLike (Smooth E) E ℝ := ⟨Subtype.val, Subtype.val_injective⟩

variable (F G : Smooth E) (c : ℝ) (v w x : E)

@[ext] theorem ext {F G : Smooth E} (h : ∀ x, F x = G x) : F = G := DFunLike.ext _ _ h

instance : IsZeroApply (Smooth E) E ℝ := ⟨fun _ => rfl⟩
instance : IsOneApply (Smooth E) E ℝ := ⟨fun _ => rfl⟩
instance : IsAddApply (Smooth E) E ℝ := ⟨fun _ _ _ => rfl⟩
instance : IsMulApply (Smooth E) E ℝ := ⟨fun _ _ _ => rfl⟩
instance : IsNegApply (Smooth E) E ℝ := ⟨fun _ _ => rfl⟩
instance : IsSubApply (Smooth E) E ℝ := ⟨fun _ _ _ => rfl⟩
instance : IsSMulApply ℝ (Smooth E) E ℝ := ⟨fun _ _ _ => rfl⟩

theorem bounded : ∃ C, ∀ x, |F x| ≤ C := (F.2 1).1

@[fun_prop] protected theorem differentiable : Differentiable ℝ F := (F.2 1).2.1

@[fun_prop] protected theorem continuous : Continuous F := F.differentiable.continuous

/-- The derivative in a direction. -/
def deriv : E →ₗ[ℝ] Smooth E →ₗ[ℝ] Smooth E :=
  .mk₂ ℝ (fun v F => ⟨(fderiv ℝ F · v), fun n => (F.2 (n + 1)).2.2 v⟩)
    (fun _ _ F => ext fun x => (fderiv ℝ F x).map_add ..)
    (fun _ _ F => ext fun x => (fderiv ℝ F x).map_smul ..)
    (fun v F G => ext fun x => congr($(fderiv_add (F.differentiable x) (G.differentiable x)) v))
    (fun c v F => ext fun x => congr($(fderiv_const_smul (F.differentiable x) c) v))

theorem deriv_apply : deriv v F x = fderiv ℝ F x v := rfl

theorem deriv_eq {F : Smooth E} {x : E} {L : E →L[ℝ] ℝ} (h : HasFDerivAt F L x) (v : E) :
    deriv v F x = L v := congr($h.fderiv v)

@[simp] theorem deriv_one : deriv v (1 : Smooth E) = 0 :=
  ext fun x => deriv_eq (F := 1) (hasFDerivAt_const (1 : ℝ) x) v

@[simp] theorem deriv_mul : deriv v (F * G) = F * deriv v G + G * deriv v F :=
  ext fun x => congr($(fderiv_mul (F.differentiable x) (G.differentiable x)) v)

/-- A linear change of variables. -/
def comp (L : E' →L[ℝ] E) : Smooth E' := ⟨fun x => F (L x), fun n => (F.2 n).comp L⟩

@[simp] theorem comp_apply (L : E' →L[ℝ] E) (x : E') : F.comp L x = F (L x) := rfl

@[simp] theorem deriv_comp (L : E' →L[ℝ] E) (v : E') :
    deriv v (F.comp L) = (deriv (L v) F).comp L :=
  ext fun x => deriv_eq (F := F.comp L) ((F.differentiable _).hasFDerivAt.comp x L.hasFDerivAt) v

/-- The mean value inequality. -/
theorem abs_sub_le {F : Smooth E} {v : E} {C : ℝ} (h : ∀ x, |deriv v F x| ≤ C) (x : E) :
    |F (x + v) - F x| ≤ C := by
  simpa using norm_image_sub_le_of_norm_deriv_le_segment_01'
    (fun t _ => ((F.differentiable _).hasFDerivAt.comp_hasDerivAt t
      (((hasDerivAt_id t).smul_const v).const_add x)).hasDerivWithinAt) (C := C)
    fun _ _ => by simpa [deriv_apply] using h _

/-- Forgets the derivatives. -/
def toBounded : Smooth E →ₗ[ℝ] E →ᵇ ℝ where
  toFun F := .ofNormedAddCommGroup F F.continuous _ F.bounded.choose_spec
  map_add' _ _ := rfl
  map_smul' _ _ := rfl

variable [FiniteDimensional ℝ E]

protected theorem contDiff : ContDiff ℝ ∞ F := by
  refine contDiff_infty.2 fun n => ?_
  --> n : ℕ  ⊢ ContDiff ℝ ↑n ⇑F
  induction n generalizing F with
  --> ⊢ ContDiff ℝ ↑0 ⇑F
  | zero => exact contDiff_zero.2 F.continuous
  | succ n ih =>
    --> ih : ∀ (F : Smooth E), ContDiff ℝ ↑n ⇑F  ⊢ ContDiff ℝ ↑(n + 1) ⇑F
    exact (contDiff_succ_iff_fderiv_apply (n := n)).2
      ⟨F.differentiable, by simp, fun v => ih (deriv v F)⟩

/-- Partial derivatives commute. -/
theorem deriv_comm : deriv v (deriv w F) = deriv w (deriv v F) := by
  ext x
  --> x : E  ⊢ ((deriv v) ((deriv w) F)) x = ((deriv w) ((deriv v) F)) x
  have hF := (contDiff_infty_iff_fderiv.1 F.contDiff).2.differentiable (by simp) x
  --> hF : DifferentiableAt ℝ (fderiv ℝ ⇑F) x
  have h (v w) : deriv v (deriv w F) x = fderiv ℝ (fderiv ℝ F) x v w := by
    simpa using deriv_eq (F := deriv w F) (hF.hasFDerivAt.clm_apply (hasFDerivAt_const w x)) v
  rw [h, h, (contDiff_infty.1 F.contDiff 2).contDiffAt.isSymmSndFDerivAt (by simp) v w]

/-- The bound on the first derivative is uniform in the direction. -/
theorem exists_abs_deriv_le : ∃ C > 0, ∀ v x, |deriv v F x| ≤ C * ‖v‖ :=
  have ⟨C, hC, h⟩ := (toBounded ∘ₗ deriv.flip F).toContinuousLinearMap.bound
  ⟨C, hC, fun v x => ((toBounded (deriv v F)).norm_coe_le_norm x).trans (h v)⟩

/-- The second derivative, as a bilinear map to bounded functions. -/
def hessian : E →L[ℝ] E →L[ℝ] E →ᵇ ℝ :=
  ((deriv.compl₂ (deriv.flip F)).compr₂ toBounded).toContinuousBilinearMap

theorem exists_abs_deriv_deriv_le : ∃ C, ∀ v w x, |deriv v (deriv w F) x| ≤ C * (‖v‖ * ‖w‖) :=
  have ⟨C, _, h⟩ := F.hessian.isBoundedBilinearMap.bound
  ⟨C, fun v w x => ((F.hessian v w).norm_coe_le_norm x).trans ((h v w).trans_eq (mul_assoc ..))⟩

theorem continuous_deriv_deriv {X : Type*} [TopologicalSpace X] {v w x : X → E} (hv : Continuous v)
    (hw : Continuous w) (hx : Continuous x) :
    Continuous fun p => deriv (v p) (deriv (w p) F) (x p) :=
  ((F.hessian.continuous.comp hv).clm_apply hw).eval hx

end Smooth

section Gaussian

variable {b : ℝ}

/-! ### Gaussians -/

theorem hasFDerivAt_gaussian (b : ℝ) (x : Space) :
    HasFDerivAt (fun x : Space => exp (-b * ‖x‖ ^ 2))
      ((-2 * b * exp (-b * ‖x‖ ^ 2)) • innerSL ℝ x) x :=
  ((hasStrictFDerivAt_norm_sq x).hasFDerivAt.const_mul (-b)).exp.congr_fderiv (by module)

/-- All derivatives of a Gaussian are bounded. The induction also needs its products with linear
functions. -/
theorem bddDerivs_gaussian (hb : 0 < b) (n : ℕ) :
    (BddDerivs n fun x : Space => exp (-b * ‖x‖ ^ 2)) ∧
    ∀ v, BddDerivs n fun x : Space => ⟪v, x⟫ * exp (-b * ‖x‖ ^ 2) := by
  induction n generalizing b with
  --> ⊢ (BddDerivs 0 fun x => rexp (-b * ‖x‖ ^ 2)) ∧ ∀ (v : Space), BddDerivs 0 fun x => ⟪v, x⟫ * rexp (-b * ‖x‖ ^ 2)
  | zero => exact ⟨trivial, fun _ => trivial⟩
  | succ n ih =>
    --> ih : ∀ {b : ℝ}, 0 < b → (BddDerivs n fun x => rexp (-b * ‖x‖ ^ 2)) ∧ ∀ (v : Space), BddDerivs n fun x => ⟪v, x⟫ * rexp (-b * ‖x‖ ^ 2)
    --> ⊢ (BddDerivs (n + 1) fun x => rexp (-b * ‖x‖ ^ 2)) ∧ ∀ (v : Space), BddDerivs (n + 1) …
    refine ⟨.succ (C := 1) (fun x => by simp [hb]) (hasFDerivAt_gaussian b) fun v => ?_, fun v =>
      .succ (C := ‖v‖ * (1 + b⁻¹)) (fun x => ?_)
        (fun x => (innerSL ℝ v).hasFDerivAt.mul (hasFDerivAt_gaussian b x)) fun w => ?_⟩
    --> v : Space  ⊢ BddDerivs n fun x => ((-2 * b * rexp (-b * ‖x‖ ^ 2)) • (innerSL ℝ) x) v
    · convert (BddDerivs.const (-2 * b)).mul ((ih hb).2 v) using 2 with x
      --> x : Space
      --> ⊢ ((-2 * b * rexp (-b * ‖x‖ ^ 2)) • (innerSL ℝ) x) v = -2 * b * (⟪v, x⟫ * rexp (-b * ‖x‖ ^ 2))
      simp [real_inner_comm v, field]
    --> v x : Space  ⊢ |⟪v, x⟫ * rexp (-b * ‖x‖ ^ 2)| ≤ ‖v‖ * (1 + b⁻¹)
    · grw [abs_mul, abs_real_inner_le_norm, abs_exp, neg_mul, exp_neg, ← add_one_le_exp, mul_assoc]
      --> ⊢ ‖v‖ * (‖x‖ * (b * ‖x‖ ^ 2 + 1)⁻¹) ≤ ‖v‖ * (1 + b⁻¹)
      gcongr _ * ?_
      --> ⊢ ‖x‖ * (b * ‖x‖ ^ 2 + 1)⁻¹ ≤ 1 + b⁻¹
      field_simp
      --> ⊢ ‖x‖ * b ≤ (‖x‖ ^ 2 * b + 1) * (b + 1)
      nlinarith [sq_nonneg (b * ‖x‖ - 1), norm_nonneg x]
    -- Two linear factors can each take half of the exponent.
    --> v w : Space
    --> ⊢ BddDerivs n fun x => (((innerSL ℝ) v) x • (-2 * b * rexp (-b * ‖x‖ ^ 2)) • (innerSL ℝ) x + rexp (-b * ‖x‖ ^ 2) • (innerSL ℝ) v) w
    · have h := (ih (half_pos hb)).2
      --> h : ∀ (v : Space), BddDerivs n fun x => ⟪v, x⟫ * rexp (-(b / 2) * ‖x‖ ^ 2)
      convert ((BddDerivs.const (-2 * b)).mul ((h v).mul (h w))).add
        ((ih hb).1.mul (.const ⟪v, w⟫)) using 2 with x
      --> x : Space
      --> ⊢ … = -2 * b * (⟪v, x⟫ * rexp (-(b / 2) * ‖x‖ ^ 2) * (⟪w, x⟫ * rexp (-(b / 2) * ‖x‖ ^ 2))) + rexp (-b * ‖x‖ ^ 2) * ⟪v, w⟫
      rw [mul_mul_mul_comm ⟪v, x⟫, ← exp_add, ← add_mul, ← neg_add, add_halves]
      --> ⊢ … = -2 * b * (⟪v, x⟫ * ⟪w, x⟫ * rexp (-b * ‖x‖ ^ 2)) + rexp (-b * ‖x‖ ^ 2) * ⟪v, w⟫
      simp [real_inner_comm w, field]

/-- The Gaussian `exp (-b r²)`. -/
def smoothGaussian (hb : 0 < b) : Smooth Space :=
  ⟨fun x => exp (-b * ‖x‖ ^ 2), fun n => (bddDerivs_gaussian hb n).1⟩

@[simp] theorem smoothGaussian_apply (hb : 0 < b) (x : Space) :
    smoothGaussian hb x = exp (-b * ‖x‖ ^ 2) := rfl

/-- The Hessian of a Gaussian. -/
theorem deriv_deriv_smoothGaussian (hb : 0 < b) (v x : Space) :
    Smooth.deriv v (Smooth.deriv v (smoothGaussian hb)) x =
      (4 * b ^ 2 * ⟪v, x⟫ ^ 2 - 2 * b * ‖v‖ ^ 2) * exp (-b * ‖x‖ ^ 2) := by
  have h : Smooth.deriv v (smoothGaussian hb) =
      fun x => -2 * b * exp (-b * ‖x‖ ^ 2) * innerSL ℝ v x := funext fun x =>
    (Smooth.deriv_eq (hasFDerivAt_gaussian b x) v).trans <| by simp [real_inner_comm]
  rw [Smooth.deriv_apply, h,
    (((hasFDerivAt_gaussian b x).const_mul _).fun_mul (innerSL ℝ v).hasFDerivAt).fderiv]
  --> ⊢ ((-2 * b * rexp (-b * ‖x‖ ^ 2)) • (innerSL ℝ) v + ((innerSL ℝ) v) x • (-2 * b) • (-2 * b * rexp (-b * ‖x‖ ^ 2)) • (innerSL ℝ) x) v = …
  simp [real_inner_comm v]
  --> ⊢ -(2 * b * rexp (-(b * ‖x‖ ^ 2)) * ‖v‖ ^ 2) + ⟪v, x⟫ * (2 * b * (2 * b * rexp (-(b * ‖x‖ ^ 2)) * ⟪v, x⟫)) = … * rexp (-(b * ‖x‖ ^ 2))
  ring

end Gaussian

end Jellium.SumRule

end

end Jellium.Lower.SumRule.Smooth

section Jellium.Lower.SumRule.TestFn

/-!
# Test functions

Smooth functions of compact support form an inner product space `TestFn E`. On it, multiplication by
an element of `Smooth E` is symmetric, and differentiation is antisymmetric.

The states of the problem lie in this space, and all our unbounded operators map it to itself. So we
never meet a question about their domains. It is not complete, but we won't need limits within it.
-/

open MeasureTheory
open scoped ContDiff RealInnerProductSpace Shortcuts

noncomputable section

namespace Jellium.SumRule

variable {E : Type*} [NormedAddCommGroup E] [NormedSpace ℝ E]

/-! ### Multiplication and differentiation -/

variable (E) in
/-- The functions of compact support form an ideal. -/
def compactIdeal : Ideal (Smooth E) where
  carrier := {F | HasCompactSupport F}
  add_mem' := HasCompactSupport.add
  zero_mem' := HasCompactSupport.zero
  smul_mem' _ _ := HasCompactSupport.mul_left

variable (E) in
/-- A smooth function of compact support. -/
def TestFn : Type _ := compactIdeal E
  deriving AddCommGroup, Module ℝ, Module (Smooth E)

namespace TestFn

/-- Forgets the support. -/
def toSmooth (ψ : TestFn E) : Smooth E := ψ.1

instance : FunLike (TestFn E) E ℝ :=
  ⟨(·.toSmooth), DFunLike.coe_injective.comp Subtype.val_injective⟩

@[ext] theorem ext {φ ψ : TestFn E} (h : ∀ x, φ x = ψ x) : φ = ψ := DFunLike.ext _ _ h

instance : IsZeroApply (TestFn E) E ℝ := ⟨fun _ => rfl⟩
instance : IsAddApply (TestFn E) E ℝ := ⟨fun _ _ _ => rfl⟩
instance : IsNegApply (TestFn E) E ℝ := ⟨fun _ _ => rfl⟩
instance : IsSubApply (TestFn E) E ℝ := ⟨fun _ _ _ => rfl⟩
instance : IsSMulApply ℝ (TestFn E) E ℝ := ⟨fun _ _ _ => rfl⟩
instance : IsScalarTower ℝ (Smooth E) (TestFn E) :=
  ⟨fun c F ψ => ext fun x => mul_assoc c (F x) (ψ x)⟩

variable (φ ψ : TestFn E) (F : Smooth E) (v w x : E)

@[simp] theorem smooth_smul_apply : (F • ψ) x = F x * ψ x := rfl

/-- Bundles a smooth function of compact support. -/
def mk (f : E → ℝ) (hf : ContDiff ℝ ∞ f) (hs : HasCompactSupport f) : TestFn E :=
  ⟨⟨f, fun _ => .of_hasCompactSupport hf hs⟩, hs⟩

@[simp] theorem coe_mk (f : E → ℝ) (hf hs) : ⇑(mk f hf hs) = f := rfl

protected theorem hasCompactSupport : HasCompactSupport ψ := ψ.2

@[fun_prop] protected theorem continuous : Continuous ψ := ψ.toSmooth.continuous

/-- The derivative in a direction. -/
protected def deriv : E →ₗ[ℝ] TestFn E →ₗ[ℝ] TestFn E :=
  .mk₂ ℝ (fun v ψ => ⟨Smooth.deriv v ψ.toSmooth, ψ.hasCompactSupport.fderiv_apply ℝ v⟩)
    (fun _ _ _ => Subtype.ext (Smooth.deriv.map_add₂ ..))
    (fun _ _ _ => Subtype.ext (Smooth.deriv.map_smul₂ ..))
    (fun v _ _ => Subtype.ext ((Smooth.deriv v).map_add ..))
    (fun _ v _ => Subtype.ext ((Smooth.deriv v).map_smul ..))

@[inherit_doc] scoped[Jellium.SumRule] notation:max "∂[" v "]" => Jellium.SumRule.TestFn.deriv v

theorem deriv_apply : ∂[v] ψ x = fderiv ℝ ψ x v := rfl

@[simp] theorem deriv_smul : ∂[v] (F • ψ) = F • ∂[v] ψ + Smooth.deriv v F • ψ :=
  Subtype.ext ((F.deriv_mul ψ.toSmooth v).trans (congrArg _ (mul_comm ..)))

variable [FiniteDimensional ℝ E]

protected theorem contDiff : ContDiff ℝ ∞ ψ := ψ.toSmooth.contDiff

theorem deriv_comm : ∂[v] (∂[w] ψ) = ∂[w] (∂[v] ψ) :=
  Subtype.ext (ψ.toSmooth.deriv_comm v w)

/-- The function `ψ (y - ·)`. -/
def reflect (y : E) : TestFn E :=
  mk (fun x => ψ (y - x)) (ψ.contDiff.comp (by fun_prop))
    (ψ.hasCompactSupport.comp_homeomorph (.subLeft y))

@[simp] theorem reflect_apply (y x : E) : ψ.reflect y x = ψ (y - x) := rfl

end TestFn

namespace TestFn

variable [MeasureSpace E] [BorelSpace E] [(volume : Measure E).IsAddHaarMeasure]
  (φ ψ : TestFn E) (F : Smooth E) (v : E)

/-! ### The inner product -/

protected theorem integrable : Integrable ψ :=
  ψ.continuous.integrable_of_hasCompactSupport ψ.hasCompactSupport

theorem integrable_mul : Integrable fun x => φ x * ψ x := (φ.toSmooth • ψ).integrable

theorem integrable_sq : Integrable fun x => ψ x ^ 2 := by simpa only [sq] using ψ.integrable_mul ψ

/-- The inner product of `L²`. -/
abbrev core : InnerProductSpace.Core ℝ (TestFn E) where
  inner φ ψ := ∫ x, φ x * ψ x
  conj_inner_symm _ _ := by simp [mul_comm]
  re_inner_nonneg ψ := integral_nonneg fun x => mul_self_nonneg (ψ x)
  add_left φ χ ψ := by simp [add_mul, integral_add (φ.integrable_mul ψ) (χ.integrable_mul ψ)]
  smul_left _ _ _ := by simp [mul_assoc, integral_const_mul]
  definite ψ h := ext fun x => by_contra fun hx =>
    h.not_gt <| integral_pos_of_integrable_nonneg_nonzero (x := x)
      (by fun_prop) (ψ.integrable_mul ψ) (fun x => mul_self_nonneg (ψ x)) (mul_ne_zero hx hx)

instance : NormedAddCommGroup (TestFn E) := core.toNormedAddCommGroup

instance : InnerProductSpace ℝ (TestFn E) := .ofCore core.toCore

theorem inner_def : ⟪φ, ψ⟫ = ∫ x, φ x * ψ x := rfl

theorem norm_sq : ‖ψ‖ ^ 2 = ∫ x, ψ x ^ 2 := by
  rw [← real_inner_self_eq_norm_sq]
  --> ⊢ ⟪ψ, ψ⟫ = ∫ (x : E), ψ x ^ 2
  simp only [inner_def, sq]

/-- Multiplication by a function is symmetric. -/
theorem inner_smul : ⟪F • φ, ψ⟫ = ⟪φ, F • ψ⟫ := by
  simp only [inner_def, smooth_smul_apply, mul_left_comm, mul_assoc]

theorem inner_smul_self : ⟪ψ, F • ψ⟫ = ∫ x, F x * ψ x ^ 2 := by
  simp only [inner_def, smooth_smul_apply, mul_left_comm, sq]

/-- Pointwise domination gives domination in `L²`. -/
theorem norm_le_of_abs_le {φ ψ : TestFn E} {C : ℝ} (hC : 0 ≤ C) (h : ∀ x, |φ x| ≤ C * |ψ x|) :
    ‖φ‖ ≤ C * ‖ψ‖ := by
  rw [← sq_le_sq₀ (norm_nonneg _) (by positivity), mul_pow, norm_sq, norm_sq, ← integral_const_mul]
  --> ⊢ ∫ (x : E), φ x ^ 2 ≤ ∫ (a : E), C ^ 2 * ψ a ^ 2
  refine integral_mono φ.integrable_sq (ψ.integrable_sq.const_mul _) fun x => ?_
  --> x : E  ⊢ φ x ^ 2 ≤ C ^ 2 * ψ x ^ 2
  simpa [mul_pow] using pow_le_pow_left₀ (abs_nonneg _) (h x) 2

/-- Multiplication by a bounded function is a bounded operator. -/
theorem exists_norm_smul_le : ∃ C ≥ 0, ∀ ψ : TestFn E, ‖F • ψ‖ ≤ C * ‖ψ‖ :=
  have ⟨C, h⟩ := F.bounded
  have hC := (abs_nonneg _).trans (h 0)
  ⟨C, hC, fun ψ => norm_le_of_abs_le hC fun x => by grw [smooth_smul_apply, abs_mul, h]⟩

variable [FiniteDimensional ℝ E]

/-- Integration by parts. -/
theorem inner_deriv : ⟪φ, ∂[v] ψ⟫ = -⟪∂[v] φ, ψ⟫ :=
  integral_mul_fderiv_eq_neg_fderiv_mul_of_integrable ((∂[v] φ).integrable_mul ψ)
    (φ.integrable_mul (∂[v] ψ)) (φ.integrable_mul ψ) (fun x _ => φ.toSmooth.differentiable x)
    fun x _ => ψ.toSmooth.differentiable x

@[simp] theorem norm_reflect (y : E) : ‖ψ.reflect y‖ = ‖ψ‖ := by
  rw [← sq_eq_sq₀ (norm_nonneg _) (norm_nonneg _), norm_sq, norm_sq]
  --> ⊢ ∫ (x : E), (ψ.reflect y) x ^ 2 = ∫ (x : E), ψ x ^ 2
  exact integral_sub_left_eq_self (ψ · ^ 2) _ y

end TestFn

end Jellium.SumRule

end

end Jellium.Lower.SumRule.TestFn

section Jellium.Lower.SumRule.Mollifier

/-!
# Mollifiers

We smooth functions by convolution, for two purposes.

* A narrow bump turns a state of nearly minimal energy into an approximate eigenvector (see
  `GroundState`). For that we show that convolution is bounded and symmetric, commutes with
  derivatives, and almost commutes with a potential.
* A wide bump turns the sharp wall around the electrons into a gently curved one (`exists_wall`).
  This matters because the curvature of the potential enters the third moment.
-/

open MeasureTheory Metric Set
open scoped ContDiff RealInnerProductSpace Shortcuts

noncomputable section

namespace Jellium.SumRule

variable {E : Type*} [NormedAddCommGroup E] [NormedSpace ℝ E] [MeasureSpace E]

/-- An even probability density within the distance `δ` of the origin. -/
structure IsMollifier (δ : ℝ) (η : TestFn E) : Prop where
  nonneg y : 0 ≤ η y
  integral_eq : ∫ y, η y = 1
  even y : η (-y) = η y
  norm_lt {y} : η y ≠ 0 → ‖y‖ < δ

variable [FiniteDimensional ℝ E] [BorelSpace E] [(volume : Measure E).IsAddHaarMeasure] {δ : ℝ}

/-- There are mollifiers of every width. -/
theorem exists_isMollifier (hδ : 0 < δ) : ∃ η : TestFn E, IsMollifier δ η :=
  let b : ContDiffBump (0 : E) := ⟨δ / 2, δ, half_pos hδ, half_lt_self hδ⟩
  ⟨.mk (b.normed volume) b.contDiff_normed b.hasCompactSupport_normed, b.nonneg_normed,
    b.integral_normed, b.normed_neg, fun h => mem_ball_zero_iff.1 (b.support_normed_eq.subset h)⟩

namespace TestFn

variable (η φ ψ : TestFn E) {g : E → ℝ}

/-! ### Convolution with a test function -/

omit [(volume : Measure E).IsAddHaarMeasure] in
theorem contDiff_integral_mul (hg : LocallyIntegrable g) :
    ContDiff ℝ ∞ fun x => ∫ y, g y * η (x - y) :=
  η.hasCompactSupport.contDiff_convolution_right (.mul ℝ ℝ) hg η.contDiff

theorem fderiv_integral_mul (hg : LocallyIntegrable g) (x v : E) :
    fderiv ℝ (fun x => ∫ y, g y * η (x - y)) x v = ∫ y, g y * ∂[v] η (x - y) :=
  congr($((η.hasCompactSupport.hasFDerivAt_convolution_right (.mul ℝ ℝ) hg
      (contDiff_infty.1 η.contDiff 1) x).fderiv) v).trans <|
    convolution_precompR_apply _ hg
      (η.hasCompactSupport.fderiv ℝ) (η.contDiff.continuous_fderiv (by simp)) x v

/-- Convolution with `η`. -/
def conv : TestFn E →ₗ[ℝ] TestFn E where
  toFun ψ := mk (⟪η, ψ.reflect ·⟫) (ψ.contDiff_integral_mul η.integrable.locallyIntegrable)
    (η.hasCompactSupport.convolution (.mul ℝ ℝ) ψ.hasCompactSupport)
  map_add' φ ψ := ext fun x => inner_add_right η (φ.reflect x) (ψ.reflect x)
  map_smul' c ψ := ext fun x => inner_smul_right η (ψ.reflect x) c

theorem conv_apply (x : E) : η.conv ψ x = ⟪η, ψ.reflect x⟫ := rfl

theorem conv_comm : η.conv ψ = ψ.conv η :=
  ext fun x => (integral_sub_left_eq_self _ _ x).symm.trans <| by
    --> ⊢ ∫ (x_1 : E), η (x - x_1) * (ψ.reflect x) (x - x_1) = (ψ.conv η) x
    simp [conv_apply, inner_def, mul_comm]

theorem deriv_conv (v : E) : ∂[v] (η.conv ψ) = η.conv (∂[v] ψ) :=
  ext (ψ.fderiv_integral_mul η.integrable.locallyIntegrable · v)

theorem abs_conv_le (x : E) : |η.conv ψ x| ≤ ‖η‖ * ‖ψ‖ := by
  grw [conv_apply, abs_real_inner_le_norm, norm_reflect]

/-- A matrix element of a convolution is the integral of `η` against the correlation of the two
functions. -/
theorem inner_conv : ⟪φ, η.conv ψ⟫ = ⟪η, φ.conv (ψ.reflect 0)⟫ := by
  obtain ⟨C, hC⟩ := ψ.toSmooth.bounded
  --> C : ℝ;  hC : ∀ (x : E), |ψ.toSmooth x| ≤ C
  simp only [inner_def, conv_apply, reflect_apply, ← integral_const_mul, ← mul_assoc]
  --> ⊢ ∫ (x : E) (a : E), φ x * η a * ψ (x - a) = ∫ (x : E) (a : E), η x * φ a * ψ (0 - (x - a))
  rw [integral_integral_swap <| (φ.integrable.mul_prod η.integrable).mul_bdd
    (Continuous.aestronglyMeasurable (by fun_prop)) (.of_forall fun _ => hC _)]
  --> ⊢ ∫ (y : E) (x : E), φ x * η y * ψ (x - y) = ∫ (x : E) (a : E), η x * φ a * ψ (0 - (x - a))
  simp [mul_comm (φ _)]

/-- Young's inequality. -/
theorem norm_conv_le : ‖η.conv ψ‖ ≤ (∫ y, |η y|) * ‖ψ‖ := by
  have h : ‖η.conv ψ‖ ^ 2 ≤ (∫ y, |η y|) * (‖η.conv ψ‖ * ‖ψ‖) := by
    rw [← real_inner_self_eq_norm_sq, inner_conv, ← integral_mul_const]
    --> ⊢ ⟪η, (η.conv ψ).conv (ψ.reflect 0)⟫ ≤ ∫ (a : E), |η a| * (‖η.conv ψ‖ * ‖ψ‖)
    refine integral_mono (integrable_mul ..) (η.integrable.abs.mul_const _)
      fun y => (le_abs_self _).trans ?_
    --> y : E  ⊢ |η y * ((η.conv ψ).conv (ψ.reflect 0)) y| ≤ |η y| * (‖η.conv ψ‖ * ‖ψ‖)
    grw [abs_mul, abs_conv_le, norm_reflect]
  nlinarith [show 0 ≤ (∫ y, |η y|) * ‖ψ‖ by positivity]

theorem abs_integral_mul_le (hg : ∀ y, |g y| ≤ 1) (x : E) :
    |∫ y, g y * η (x - y)| ≤ ∫ y, |η y| := by
  rw [← integral_sub_left_eq_self (|η ·|) _ x]
  --> ⊢ |∫ (y : E), g y * η (x - y)| ≤ ∫ (x_1 : E), |η (x - x_1)|
  refine norm_integral_le_of_norm_le (G := ℝ) (η.reflect x).integrable.abs (.of_forall fun y => ?_)
  --> y : E  ⊢ ‖g y * η (x - y)‖ ≤ |η (x - y)|
  grw [Real.norm_eq_abs, abs_mul, hg, one_mul]

theorem bddDerivs_integral_mul (hi : LocallyIntegrable g) (hg : ∀ y, |g y| ≤ 1) (n : ℕ) :
    BddDerivs n fun x => ∫ y, g y * η (x - y) := by
  induction n generalizing η with
  --> ⊢ BddDerivs 0 fun x => ∫ (y : E), g y * η (x - y)
  | zero => trivial
  | succ n ih =>
    --> ih : ∀ (η : TestFn E), BddDerivs n fun x => ∫ (y : E), g y * η (x - y)
    --> ⊢ BddDerivs (n + 1) fun x => ∫ (y : E), g y * η (x - y)
    exact ⟨⟨_, η.abs_integral_mul_le hg⟩, (η.contDiff_integral_mul hi).differentiable (by simp),
      fun v => by simpa only [η.fderiv_integral_mul hi] using ih (∂[v] η)⟩

omit [BorelSpace E] in
/-- This constant bounds the curvature of any function of size 1, once `η` has blurred it. -/
theorem exists_integral_deriv_deriv_le :
    ∃ C, ∀ v, ∫ y, |∂[v] (∂[v] η) y| ≤ C * ‖v‖ ^ 2 := by
  obtain ⟨C, hC⟩ := η.toSmooth.exists_abs_deriv_deriv_le
  --> C : ℝ;  hC : ∀ (v w x : E), |((Smooth.deriv v) ((Smooth.deriv w) η.toSmooth)) x| ≤ C * (‖v‖ * ‖w‖)
  refine ⟨C * volume.real (tsupport η), fun v => ?_⟩
  --> v : E
  --> ⊢ ∫ (y : E), |((TestFn.deriv v) ((TestFn.deriv v) η)) y| ≤ C * volume.real (tsupport ⇑η) * ‖v‖ ^ 2
  have hs : tsupport (∂[v] (∂[v] η)) ⊆ tsupport η :=
    (tsupport_fderiv_apply_subset ℝ v).trans (tsupport_fderiv_apply_subset ℝ v)
  rw [sq, mul_right_comm, ← setIntegral_eq_integral_of_forall_compl_eq_zero (s := tsupport η)
    fun y hy => abs_eq_zero.2 (image_eq_zero_of_notMem_tsupport fun h => hy (hs h))]
  --> ⊢ ∫ (x : E) in tsupport ⇑η, |… x| ≤ C * (‖v‖ * ‖v‖) * volume.real (tsupport ⇑η)
  exact (Real.le_norm_self _).trans (norm_setIntegral_le_of_norm_le_const
    η.hasCompactSupport.measure_lt_top fun y _ => (abs_abs _).trans_le (hC v v y))

end TestFn

namespace IsMollifier

open TestFn

variable {η : TestFn E} (h : IsMollifier δ η) (φ ψ : TestFn E)
include h

/-! ### Narrow bumps -/

omit [FiniteDimensional ℝ E] in
/-- A mollifier averages the values of a function within the distance `δ`. -/
theorem le_integral {c : ℝ} {f : E → ℝ} (hi : Integrable fun y => η y * f y)
    (hf : ∀ y, ‖y‖ < δ → c ≤ f y) : c ≤ ∫ y, η y * f y := by
  rw [← one_mul c, ← h.integral_eq, ← integral_mul_const]
  --> ⊢ ∫ (a : E), η a * c ≤ ∫ (y : E), η y * f y
  refine integral_mono (η.integrable.mul_const c) hi fun y => ?_
  --> y : E  ⊢ η y * c ≤ η y * f y
  by_cases hy : η y = 0
  --> hy : η y = 0
  · simp [hy]
  --> hy : ¬η y = 0
  · exact mul_le_mul_of_nonneg_left (hf y (h.norm_lt hy)) (h.nonneg y)

omit [FiniteDimensional ℝ E] in
theorem integral_le {c : ℝ} {f : E → ℝ} (hi : Integrable fun y => η y * f y)
    (hf : ∀ y, ‖y‖ < δ → f y ≤ c) : ∫ y, η y * f y ≤ c := by
  simpa [integral_neg] using h.le_integral (c := -c) (f := -f) (by simpa using hi) (by simpa)

theorem inner_conv_comm : ⟪φ, η.conv ψ⟫ = ⟪η.conv φ, ψ⟫ := by
  rw [conv_comm, inner_conv, show η.reflect 0 = η from ext fun y => by simp [h.even], conv_comm,
    real_inner_comm]

/-- A mollifier hardly changes a function of small gradient. -/
theorem le_inner_conv_self {C : ℝ} (hC : ∀ v, ‖v‖ < δ → ‖∂[v] ψ‖ ≤ C) :
    ‖ψ‖ ^ 2 - ‖ψ‖ * C ≤ ⟪ψ, η.conv ψ⟫ := by
  rw [inner_conv, conv_comm]
  --> ⊢ ‖ψ‖ ^ 2 - ‖ψ‖ * C ≤ ⟪η, (ψ.reflect 0).conv ψ⟫
  refine h.le_integral (integrable_mul ..) fun y hy => ?_
  --> y : E;  hy : ‖y‖ < δ  ⊢ ‖ψ‖ ^ 2 - ‖ψ‖ * C ≤ ((ψ.reflect 0).conv ψ) y
  have h0 : (ψ.reflect 0).conv ψ 0 = ‖ψ‖ ^ 2 := by simp [conv_apply]
  have key : |(ψ.reflect 0).conv ψ (0 + y) - (ψ.reflect 0).conv ψ 0| ≤ ‖ψ‖ * C :=
    Smooth.abs_sub_le (fun x => show |∂[y] ((ψ.reflect 0).conv ψ) x| ≤ _ by
      grw [deriv_conv, abs_conv_le, norm_reflect, hC y hy]) 0
  rw [h0, zero_add] at key
  --> key : |((ψ.reflect 0).conv ψ) y - ‖ψ‖ ^ 2| ≤ ‖ψ‖ * C
  linarith [neg_le_of_abs_le key]

/-- A mollifier almost commutes with a potential of small gradient. -/
theorem inner_smul_conv_sub_le {V : Smooth E} {C : ℝ}
    (hC : ∀ v, ‖v‖ < δ → ∀ x, |Smooth.deriv v V x| ≤ C) :
    ⟪φ, V • η.conv ψ⟫ - ⟪φ, η.conv (V • ψ)⟫ ≤ ‖φ‖ * (C * ‖ψ‖) := by
  rw [← inner_smul, inner_conv, inner_conv η, ← inner_sub_right]
  --> ⊢ ⟪η, (V • φ).conv (ψ.reflect 0) - φ.conv ((V • ψ).reflect 0)⟫ ≤ ‖φ‖ * (C * ‖ψ‖)
  refine h.integral_le (integrable_mul ..) fun y hy => ?_
  --> y : E;  hy : ‖y‖ < δ  ⊢ ((V • φ).conv (ψ.reflect 0) - φ.conv ((V • ψ).reflect 0)) y ≤ ‖φ‖ * (C * ‖ψ‖)
  grw [sub_apply, conv_apply, conv_apply, inner_smul, ← inner_sub_right, real_inner_le_norm,
    ← ψ.norm_reflect 0, ← (ψ.reflect 0).norm_reflect y]
  --> ⊢ ‖φ‖ * ‖V • (ψ.reflect 0).reflect y - ((V • ψ).reflect 0).reflect y‖ ≤ ‖φ‖ * (C * ‖(ψ.reflect 0).reflect y‖)
  gcongr
  --> ⊢ ‖V • (ψ.reflect 0).reflect y - ((V • ψ).reflect 0).reflect y‖ ≤ C * ‖(ψ.reflect 0).reflect y‖
  refine norm_le_of_abs_le ((abs_nonneg _).trans (hC y hy 0)) fun x => ?_
  --> x : E
  --> ⊢ |(V • (ψ.reflect 0).reflect y - ((V • ψ).reflect 0).reflect y) x| ≤ C * |((ψ.reflect 0).reflect y) x|
  grw [← Smooth.abs_sub_le (hC y hy) (x - y)]
  --> ⊢ … ≤ |V (x - y + y) - V (x - y)| * |((ψ.reflect 0).reflect y) x|
  simp [← sub_mul]

end IsMollifier

/-! ### A gentle wall -/

/-- A wall that covers a set `s` can be curved as little as we like, if its slope is wide enough. -/
theorem exists_wall (hδ : 0 < δ) :
    ∃ R, ∀ s : Set E, ∃ U : Smooth E, s.indicator 1 ≤ ⇑U ∧ ⇑U ≤ (thickening R s).indicator 1 ∧
      ∀ v x, Smooth.deriv v (Smooth.deriv v U) x ≤ δ * ‖v‖ ^ 2 := by
  obtain ⟨η, hη⟩ := exists_isMollifier (E := E) one_pos
  --> η : TestFn E;  hη : IsMollifier 1 η
  obtain ⟨C, hC⟩ := η.exists_integral_deriv_deriv_le
  --> C : ℝ;  hC : ∀ (v : E), ∫ (y : E), |((TestFn.deriv v) ((TestFn.deriv v) η)) y| ≤ C * ‖v‖ ^ 2
  obtain ⟨R, hR, hCR⟩ := ((Filter.eventually_gt_atTop 0).and
    (((Filter.tendsto_pow_atTop two_ne_zero).const_div_atTop C).eventually_le_const hδ)).exists
  --> R : ℝ;  hR : 0 < R;  hCR : C / R ^ 2 ≤ δ
  refine ⟨R + R, fun s => ?_⟩
  -- Thicken the set by `R`, and blur its edge over that distance. The curvature falls as `1 / R²`.
  --> s : Set E  ⊢ ∃ U, s.indicator 1 ≤ ⇑U ∧ ⇑U ≤ (thickening (R + R) s).indicator 1 ∧ …
  let g (y : E) : ℝ := (thickening R s).indicator 1 (R • y)
  have hm : Measurable g :=
    (measurable_one.indicator isOpen_thickening.measurableSet).comp (measurable_const_smul R)
  have hg (y) : |g y| ≤ 1 := by by_cases h : R • y ∈ thickening R s <;> simp [g, h]
  have hi : LocallyIntegrable g :=
    (memLp_top_of_bound hm.aestronglyMeasurable 1 (.of_forall hg)).locallyIntegrable le_top
  let G (φ : TestFn E) : Smooth E := ⟨_, φ.bddDerivs_integral_mul hi hg⟩
  have hd (v φ) : Smooth.deriv v (G φ) = G (∂[v] φ) := Smooth.ext (φ.fderiv_integral_mul hi · v)
  have hG (x) : G η x = ∫ y, η y * g (x - y) :=
    (integral_sub_left_eq_self _ _ x).symm.trans (by simp [mul_comm])
  have hint (x) : Integrable fun y => η y * g (x - y) :=
    η.integrable.mul_bdd (Measurable.aestronglyMeasurable (by fun_prop)) (.of_forall fun _ => hg _)
  have hdist (x : E) {y : E} (hy : ‖y‖ < 1) : dist (R • (R⁻¹ • x - y)) x < R := by
    simpa [smul_sub, hR.ne', norm_smul, abs_of_pos hR, hR]
  -- The blur leaves the values 1 on the set, and 0 beyond the distance `2 R`.
  refine ⟨(G η).comp (R⁻¹ • .id ℝ E), fun x => ?_, fun x => ?_, fun v x => ?_⟩
  --> x : E  ⊢ s.indicator 1 x ≤ ((G η).comp (R⁻¹ • ContinuousLinearMap.id ℝ E)) x
  · refine (hη.le_integral (hint (R⁻¹ • x)) fun y hy => ?_).trans_eq (hG _).symm
    --> y : E;  hy : ‖y‖ < 1  ⊢ s.indicator 1 x ≤ g (R⁻¹ • x - y)
    exact indicator_apply_le' (fun hx => by simp [g, mem_thickening_iff.2 ⟨x, hx, hdist x hy⟩])
      fun _ => indicator_nonneg (by simp) _
  --> x : E  ⊢ ((G η).comp (R⁻¹ • ContinuousLinearMap.id ℝ E)) x ≤ (thickening (R + R) s).indicator 1 x
  · refine (hG _).trans_le (hη.integral_le (hint (R⁻¹ • x)) fun y hy => ?_)
    --> y : E;  hy : ‖y‖ < 1
    --> ⊢ g ((R⁻¹ • ContinuousLinearMap.id ℝ E) x - y) ≤ (thickening (R + R) s).indicator 1 x
    refine indicator_apply_le' (fun hx => ?_) fun _ => indicator_nonneg (by simp) _
    --> hx : R • ((R⁻¹ • ContinuousLinearMap.id ℝ E) x - y) ∈ thickening R s
    --> ⊢ 1 (R • ((R⁻¹ • ContinuousLinearMap.id ℝ E) x - y)) ≤ (thickening (R + R) s).indicator 1 x
    simp [thickening_thickening_subset R R s
      (mem_thickening_iff.2 ⟨_, hx, (dist_comm ..).trans_lt (hdist x hy)⟩)]
  --> v x : E
  --> ⊢ ((Smooth.deriv v) ((Smooth.deriv v) ((G η).comp (R⁻¹ • ContinuousLinearMap.id ℝ E)))) x ≤ δ * ‖v‖ ^ 2
  · rw [Smooth.deriv_comp, Smooth.deriv_comp, hd, hd]
    --> ⊢ ((G ((TestFn.deriv ((R⁻¹ • ContinuousLinearMap.id ℝ E) v)) ((TestFn.deriv ((R⁻¹ • ContinuousLinearMap.id ℝ E) v)) η))).comp (R⁻¹ • ContinuousLinearMap.id ℝ E)) x ≤ δ * ‖v‖ ^ 2
    refine (le_of_abs_le (TestFn.abs_integral_mul_le _ hg _)).trans ((hC _).trans ?_)
    --> ⊢ C * ‖(R⁻¹ • ContinuousLinearMap.id ℝ E) v‖ ^ 2 ≤ δ * ‖v‖ ^ 2
    grw [← hCR]
    --> ⊢ C * ‖(R⁻¹ • ContinuousLinearMap.id ℝ E) v‖ ^ 2 ≤ C / R ^ 2 * ‖v‖ ^ 2
    simp [norm_smul, mul_pow, div_eq_mul_inv, mul_assoc]

end Jellium.SumRule

end

end Jellium.Lower.SumRule.Mollifier

section Jellium.Lower.SumRule.GroundState

/-!
# Approximate ground states

Sum rules need an eigenvector, but no test function is one, and a bounded potential may have no
ground state at all. A Weyl sequence will do: states `ψ n` with `(H - E) (ψ n) → 0`, where `E` is
the infimum of the energy. We get one by mollifying states of almost minimal energy
(`exists_isGroundSeq`). Its first and second derivatives are bounded.

Almost minimal energy alone would not be enough, since `(H - E) ψ` could still be large at high
momenta. The mollifier removes those, and so spares us the spectral theorem.
-/

open MeasureTheory Filter Topology Asymptotics
open scoped RealInnerProductSpace Shortcuts

noncomputable section

namespace Jellium.SumRule

open TestFn

/-- The positions of `N` particles. -/
abbrev Config (N : ℕ) := Fin N → Space

variable {N up : ℕ}

-- These instances only save time.
scoped instance : NormedAddCommGroup (Config N) := inferInstance
scoped instance : SeminormedAddCommGroup (Config N) := NormedAddCommGroup.toSeminormedAddCommGroup
scoped instance : AddCommGroup (Config N) := NormedAddCommGroup.toAddCommGroup
scoped instance : AddGroup (Config N) := NormedAddCommGroup.toNormedAddGroup.toAddGroup
scoped instance : NormedSpace ℝ (Config N) := inferInstance
scoped instance : (volume : Measure (Config N)).IsAddHaarMeasure := Measure.pi.isAddHaarMeasure _
scoped instance : BorelSpace (Config N) := inferInstance
scoped instance : FiniteDimensional ℝ (Config N) := inferInstance
scoped instance : SeminormedAddCommGroup (TestFn (Config N)) := inferInstance
scoped instance : SeminormedAddGroup (TestFn (Config N)) := inferInstance
scoped instance : NormedAddGroup (TestFn (Config N)) := inferInstance
scoped instance : AddCommMonoid (TestFn (Config N)) := inferInstance
scoped instance : Norm (TestFn (Config N)) := inferInstance
scoped instance : InnerProductSpace ℝ (TestFn (Config N)) := inferInstance
scoped instance : Inner ℝ (TestFn (Config N)) := inferInstance
scoped instance : SMul ℝ (TestFn (Config N)) := inferInstance
scoped instance : SMul (Smooth (Config N)) (TestFn (Config N)) := inferInstance

section Hamiltonian

variable (V : Smooth (Config N)) (φ ψ : TestFn (Config N)) (v : Config N)

/-! ### The Hamiltonian on test functions -/

/-- The direction in which one coordinate of one particle grows. -/
def axis (a : Fin N × Fin 3) : Config N := Pi.single a.1 (EuclideanSpace.single a.2 1)

/-- A directional derivative in terms of partial derivatives. -/
theorem deriv_eq_sum_axis : ∂[v] ψ = ∑ a, v a.1 a.2 • ∂[axis a] ψ := by
  have h : v = ∑ a, v a.1 a.2 • axis a := by
    ext i k
    --> i : Fin N;  k : Fin 3  ⊢ (v i).ofLp k = ((∑ a, (v a.1).ofLp a.2 • axis a) i).ofLp k
    simp [axis, Fintype.sum_prod_type, Pi.single_apply]
  conv_lhs => rw [h]
  --> ⊢ (TestFn.deriv (∑ a, (v a.1).ofLp a.2 • axis a)) ψ = ∑ a, (v a.1).ofLp a.2 • (TestFn.deriv (axis a)) ψ
  simp

/-- The operator `-Δ / 2`. -/
def kineticOp : TestFn (Config N) →ₗ[ℝ] TestFn (Config N) :=
  (-1 / 2 : ℝ) • ∑ a, ∂[axis a] ∘ₗ ∂[axis a]

/-- The operator `-Δ / 2 + V`. -/
def hamiltonian : TestFn (Config N) →ₗ[ℝ] TestFn (Config N) := kineticOp + V • .id

theorem kineticOp_apply : kineticOp ψ = (-1 / 2 : ℝ) • ∑ a, ∂[axis a] (∂[axis a] ψ) := by
  simp [kineticOp]

theorem hamiltonian_apply : hamiltonian V ψ = kineticOp ψ + V • ψ := rfl

theorem inner_kineticOp : ⟪φ, kineticOp ψ⟫ = (∑ a, ⟪∂[axis a] φ, ∂[axis a] ψ⟫) / 2 := by
  simp only [kineticOp_apply, inner_smul_right, inner_sum, φ.inner_deriv, Finset.sum_neg_distrib]
  --> ⊢ -1 / 2 * -∑ x, ⟪(TestFn.deriv (axis x)) φ, (TestFn.deriv (axis x)) ψ⟫ = …
  ring

/-- The Hamiltonian is symmetric. -/
theorem inner_hamiltonian_comm : ⟪φ, hamiltonian V ψ⟫ = ⟪ψ, hamiltonian V φ⟫ := by
  simp only [hamiltonian_apply, inner_add_right, inner_kineticOp, ← φ.inner_smul, real_inner_comm]

theorem kinetic_eq_sum : kinetic ψ = (∑ a, ‖∂[axis a] ψ‖ ^ 2) / 2 := by
  simp only [norm_sq]
  --> ⊢ kinetic ⇑ψ = (∑ x, ∫ (x_1 : Config N), ((TestFn.deriv (axis x)) ψ) x_1 ^ 2) / 2
  rw [← integral_finsetSum _ fun _ _ => integrable_sq _, kinetic, one_div_mul_eq_div]
  --> ⊢ (∫ (x : Fin N → Space), ∑ i, ∑ k, (fderiv ℝ (⇑ψ) x) (Pi.single i (EuclideanSpace.single k 1)) ^ 2) / 2 = (∫ (a : Config N), ∑ i, ((TestFn.deriv (axis i)) ψ) a ^ 2) / 2
  simp only [Fintype.sum_prod_type, deriv_apply, axis]

theorem kinetic_eq_inner : kinetic ψ = ⟪ψ, kineticOp ψ⟫ := by
  simp only [kinetic_eq_sum, inner_kineticOp, real_inner_self_eq_norm_sq]

theorem energy_eq_inner : energy V ψ = ⟪ψ, hamiltonian V ψ⟫ := by
  rw [energy, hamiltonian_apply, inner_add_right, kinetic_eq_inner, inner_smul_self]

/-- Since the potential is bounded, the energy controls the kinetic energy. -/
theorem exists_kinetic_le : ∃ C, ∀ ψ : TestFn (Config N), ‖ψ‖ = 1 → kinetic ψ ≤ energy V ψ + C := by
  obtain ⟨C, -, hC⟩ := exists_norm_smul_le V
  --> C : ℝ;  hC : ∀ (ψ : TestFn (Config N)), ‖V • ψ‖ ≤ C * ‖ψ‖
  refine ⟨C, fun ψ hψ => ?_⟩
  --> ψ : TestFn (Config N);  hψ : ‖ψ‖ = 1
  grw [energy, ← inner_smul_self, ← neg_le_of_abs_le (abs_real_inner_le_norm ψ _), hC]
  --> ⊢ kinetic ⇑ψ ≤ kinetic ⇑ψ + -(‖ψ‖ * (C * ‖ψ‖)) + C
  simp [hψ]

/-- The kinetic energy controls all first derivatives. -/
theorem norm_deriv_le : ‖∂[v] ψ‖ ≤ ‖v‖ * (3 * N / 2 + kinetic ψ) := by
  have h (a) : ‖v a.1 a.2 • ∂[axis a] ψ‖ ≤ ‖v‖ * ((1 + ‖∂[axis a] ψ‖ ^ 2) / 2) := by
    grw [norm_smul, PiLp.norm_apply_le, norm_le_pi_norm]
    --> ⊢ ‖v‖ * ‖(TestFn.deriv (axis a)) ψ‖ ≤ ‖v‖ * ((1 + ‖(TestFn.deriv (axis a)) ψ‖ ^ 2) / 2)
    gcongr
    --> ⊢ ‖(TestFn.deriv (axis a)) ψ‖ ≤ (1 + ‖(TestFn.deriv (axis a)) ψ‖ ^ 2) / 2
    linarith [sq_nonneg (‖∂[axis a] ψ‖ - 1)]
  grw [deriv_eq_sum_axis, norm_sum_le_of_le _ fun a _ => h a, ← Finset.mul_sum, ← Finset.sum_div]
  --> ⊢ ‖v‖ * ((∑ i, (1 + ‖(TestFn.deriv (axis i)) ψ‖ ^ 2)) / 2) ≤ ‖v‖ * (3 * ↑N / 2 + kinetic ⇑ψ)
  simp [kinetic_eq_sum, Finset.sum_add_distrib, add_div, mul_comm]

/-- The Laplacian controls all second derivatives. -/
theorem kinetic_deriv_le (a) : kinetic (∂[axis a] ψ) ≤ 2 * ‖kineticOp ψ‖ ^ 2 := by
  have h (v) : ∂[v] (kineticOp ψ) = kineticOp (∂[v] ψ) := by
    simp only [kineticOp_apply, map_smul, map_sum, deriv_comm _ v]
  rw [← real_inner_self_eq_norm_sq, inner_kineticOp, mul_div_cancel₀ _ two_ne_zero]
  --> ⊢ kinetic ⇑((TestFn.deriv (axis a)) ψ) ≤ ∑ a, ⟪(TestFn.deriv (axis a)) (kineticOp ψ), (TestFn.deriv (axis a)) ψ⟫
  simp only [h, real_inner_comm _ (kineticOp _), ← kinetic_eq_inner]
  --> ⊢ kinetic ⇑((TestFn.deriv (axis a)) ψ) ≤ ∑ x, kinetic ⇑((TestFn.deriv (axis x)) ψ)
  exact Finset.single_le_sum (f := fun a => kinetic (∂[axis a] ψ))
    (fun _ _ => by rw [kinetic_eq_sum]; positivity) (Finset.mem_univ a)

theorem kineticOp_conv : kineticOp (φ.conv ψ) = φ.conv (kineticOp ψ) := by
  simp only [kineticOp_apply, map_smul, map_sum, deriv_conv]

/-- Mollified functions have bounded energy. -/
theorem exists_energy_conv_le : ∃ C > 0, ∀ ψ, energy V (φ.conv ψ) ≤ C * ‖ψ‖ ^ 2 := by
  obtain ⟨C, h0, hC⟩ := exists_norm_smul_le V
  --> C : ℝ;  h0 : C ≥ 0;  hC : ∀ (ψ : TestFn (Config N)), ‖V • ψ‖ ≤ C * ‖ψ‖
  refine ⟨(∫ y, |φ y|) * ((∫ y, |kineticOp φ y|) + C * ∫ y, |φ y|) + 1, by positivity, fun ψ => ?_⟩
  --> ψ : TestFn (Config N)
  --> ⊢ energy ⇑V ⇑(φ.conv ψ) ≤ ((∫ (y : Config N), |φ y|) * ((∫ (y : Config N), |(kineticOp φ) y|) + C * ∫ (y : Config N), |φ y|) + 1) * ‖ψ‖ ^ 2
  have h : kineticOp (φ.conv ψ) = (kineticOp φ).conv ψ := by
    rw [conv_comm, kineticOp_conv, conv_comm]
  grw [energy_eq_inner, real_inner_le_norm, hamiltonian_apply, norm_add_le, hC, h]
  --> ⊢ ‖φ.conv ψ‖ * (‖(kineticOp φ).conv ψ‖ + C * ‖φ.conv ψ‖) ≤ …
  repeat grw [norm_conv_le]
  --> ⊢ (∫ (y : Config N), |φ y|) * ‖ψ‖ * (… * ‖ψ‖ + C * ((∫ (y : Config N), |φ y|) * ‖ψ‖)) ≤ ((∫ (y : Config N), |φ y|) * ((∫ (y : Config N), |(kineticOp φ) y|) + C * ∫ (y : Config N), |φ y|) + 1) * ‖ψ‖ ^ 2
  linarith [sq_nonneg ‖ψ‖]

end Hamiltonian

section Fermions

variable {F : Smooth (Config N)} {η φ ψ : TestFn (Config N)} {δ : ℝ}

/-! ### Operators that preserve antisymmetry -/

/-- `F` treats all particles alike. -/
def IsSymmetric (F : Config N → ℝ) : Prop := ∀ (σ : Equiv.Perm (Fin N)) x, F (x ∘ σ) = F x

variable (N up) in
/-- The test functions that are odd under the exchange of two electrons of the same spin. -/
def fermions : Submodule ℝ (TestFn (Config N)) where
  carrier := {ψ | ∀ i j : Fin N,
    i ≠ j → (i.val < up ↔ j.val < up) → ∀ x, ψ (x ∘ Equiv.swap i j) = -ψ x}
  add_mem' hφ hψ i j h s x := by simp [hφ i j h s, hψ i j h s, add_comm]
  zero_mem' := by simp
  smul_mem' _ _ hψ i j h s x := by simp [hψ i j h s]

theorem isState_iff : IsState N up ψ ↔ ψ ∈ fermions N up ∧ ‖ψ‖ = 1 := by
  rw [← pow_eq_one_iff_of_nonneg (norm_nonneg _) two_ne_zero, norm_sq]
  --> ⊢ IsState N up ⇑ψ ↔ ψ ∈ fermions N up ∧ ∫ (x : Config N), ψ x ^ 2 = 1
  exact ⟨(·.2.2), (⟨ψ.contDiff, ψ.hasCompactSupport, ·⟩)⟩

theorem isState_normalize (h : ψ ∈ fermions N up) (h0 : ψ ≠ 0) : IsState N up ⇑(‖ψ‖⁻¹ • ψ) :=
  isState_iff.2 ⟨Submodule.smul_mem _ _ h, norm_smul_inv_norm h0⟩

theorem IsSymmetric.smul_mem (hF : IsSymmetric F) (hψ : ψ ∈ fermions N up) :
    F • ψ ∈ fermions N up :=
  fun i j h s x => by simp [hF _, hψ i j h s]

theorem deriv_comp_perm {σ : Equiv.Perm (Fin N)} (h : ∀ x, φ (x ∘ σ) = -ψ x) (v x : Config N) :
    ∂[v ∘ σ] φ (x ∘ σ) = -∂[v] ψ x := by
  have := congr(Smooth.deriv v
    $(show φ.toSmooth.comp (.pi fun i => .proj (σ i)) = -ψ.toSmooth from Smooth.ext h) x)
  --> this : ((Smooth.deriv v) (φ.toSmooth.comp (ContinuousLinearMap.pi fun i => ContinuousLinearMap.proj (σ i)))) x = ((Smooth.deriv v) (-ψ.toSmooth)) x
  rwa [Smooth.deriv_comp, map_neg] at this

/-- A symmetric Hamiltonian preserves antisymmetry. -/
theorem IsSymmetric.hamiltonian_mem (hF : IsSymmetric F) (hψ : ψ ∈ fermions N up) :
    hamiltonian F ψ ∈ fermions N up := by
  rw [hamiltonian_apply, kineticOp_apply]
  --> ⊢ (-1 / 2) • ∑ a, (TestFn.deriv (axis a)) ((TestFn.deriv (axis a)) ψ) + F • ψ ∈ fermions N up
  refine add_mem (Submodule.smul_mem _ _ fun i j h s x => ?_) (hF.smul_mem hψ)
  --> i j : Fin N;  h : i ≠ j;  s : ↑i < up ↔ ↑j < up;  x : Fin N → Space
  --> ⊢ (∑ a, …) (x ∘ ⇑(Equiv.swap i j)) = -(∑ a, (TestFn.deriv (axis a)) ((TestFn.deriv (axis a)) ψ)) x
  simp only [sum_apply, ← Finset.sum_neg_distrib,
    ← deriv_comp_perm (deriv_comp_perm (hψ i j h s) _)]
  --> ⊢ ∑ i_1, ((TestFn.deriv (axis i_1)) ((TestFn.deriv (axis i_1)) ψ)) (x ∘ ⇑(Equiv.swap i j)) = ∑ x_1, ((TestFn.deriv (axis x_1 ∘ ⇑(Equiv.swap i j))) ((TestFn.deriv (axis x_1 ∘ ⇑(Equiv.swap i j))) ψ)) (x ∘ ⇑(Equiv.swap i j))
  exact Fintype.sum_equiv ((Equiv.swap i j).prodCongr (.refl _)) _ _
    fun a => by simp [axis, Pi.single_comp_equiv]

theorem IsSymmetric.conv_mem (hη : IsSymmetric η) (hψ : ψ ∈ fermions N up) :
    η.conv ψ ∈ fermions N up := fun i j h s x => by
  --> ⊢ (η.conv ψ) (x ∘ ⇑(Equiv.swap i j)) = -(η.conv ψ) x
  rw [conv_apply, conv_apply, inner_def, inner_def, ← integral_neg,
    ← (volume_measurePreserving_piCongrLeft (fun _ => Space) (Equiv.swap i j)).symm.integral_comp']
  --> ⊢ ∫ (x_1 : Fin N → Space), η ((MeasurableEquiv.piCongrLeft (fun x => Space) (Equiv.swap i j)).symm x_1) * (ψ.reflect (x ∘ ⇑(Equiv.swap i j))) ((MeasurableEquiv.piCongrLeft (fun x => Space) (Equiv.swap i j)).symm x_1) = ∫ (a : Config N), -(η a * (ψ.reflect x) a)
  refine integral_congr_ae (.of_forall fun y => ?_)
  --> y : Fin N → Space  ⊢ (fun x_1 => …) y = (fun a => -(η a * (ψ.reflect x) a)) y
  exact congr($(hη (Equiv.swap i j) y) * $(hψ i j h s (x - y))).trans (mul_neg ..)

/-- We can smooth a wave function without spoiling its antisymmetry, by blurring every particle in
the same way. -/
theorem exists_isMollifier_isSymmetric (hδ : 0 < δ) :
    ∃ η : TestFn (Config N), IsMollifier δ η ∧ IsSymmetric η := by
  obtain ⟨b, hb⟩ := exists_isMollifier (E := Space) hδ
  --> b : TestFn Space;  hb : IsMollifier δ b
  have hs {x : Config N} (h : ∏ i, b (x i) ≠ 0) : ‖x‖ < δ :=
    (pi_norm_lt_iff hδ).2 fun i => hb.norm_lt (Finset.prod_ne_zero_iff.1 h i (Finset.mem_univ i))
  refine ⟨.mk (fun x => ∏ i, b (x i)) (contDiff_prod fun i _ => b.contDiff.comp (by fun_prop))
      (.of_support_subset_isCompact (isCompact_closedBall 0 δ)
        fun _ h => mem_closedBall_zero_iff.2 (hs h).le),
    ⟨fun x => Finset.univ.prod_nonneg fun i _ => hb.nonneg (x i), ?_, by simp [hb.even], hs⟩,
    fun σ x => Equiv.prod_comp σ fun i => b (x i)⟩
  --> ⊢ ∫ (y : Config N), (TestFn.mk (fun x => ∏ i, b (x i)) ⋯ ⋯) y = 1
  simp [integral_fintype_prod_volume_eq_pow, hb.integral_eq]

end Fermions

variable {V : Smooth (Config N)}

/-! ### Weyl sequences -/

/-- If the infimum of the energy is `0`, then `0` is an approximate eigenvalue. -/
theorem exists_norm_hamiltonian_le (hV : IsSymmetric V) (h0 : ∀ φ ∈ fermions N up, 0 ≤ energy V φ)
    (hinf : ∀ ε > 0, ∃ φ : TestFn (Config N), IsState N up φ ∧ energy V φ < ε) {ε : ℝ}
    (hε : 0 < ε) : ∃ ψ : TestFn (Config N), IsState N up ψ ∧ ‖hamiltonian V ψ‖ ≤ 6 * ε := by
  obtain ⟨K, hK⟩ := exists_kinetic_le V
  --> K : ℝ;  hK : ∀ (ψ : TestFn (Config N)), ‖ψ‖ = 1 → kinetic ⇑ψ ≤ energy ⇑V ⇑ψ + K
  obtain ⟨L, hL0, hL⟩ := V.exists_abs_deriv_le
  -- First fix a mollifier that nearly commutes with `V`. Only then choose a state whose energy is
  -- small enough for it.
  --> L : ℝ;  hL0 : L > 0;  hL : ∀ (v x : Config N), |((Smooth.deriv v) V) x| ≤ L * ‖v‖
  let δ := min (ε / L) (3 * N + 2 * |K| + 2)⁻¹
  obtain ⟨η, hη, hs⟩ := exists_isMollifier_isSymmetric (N := N) (δ := δ) (by positivity)
  --> η : TestFn (Config N);  hη : IsMollifier δ η;  hs : IsSymmetric ⇑η
  obtain ⟨C, hC0, hC⟩ := exists_energy_conv_le V η
  --> C : ℝ;  hC0 : C > 0;  hC : ∀ (ψ : TestFn (Config N)), energy ⇑V ⇑(η.conv ψ) ≤ C * ‖ψ‖ ^ 2
  obtain ⟨φ, hφ, hE⟩ := hinf (min 1 (ε ^ 2 / C)) (by positivity)
  --> φ : TestFn (Config N);  hφ : IsState N up ⇑φ;  hE : energy ⇑V ⇑φ < min 1 (ε ^ 2 / C)
  obtain ⟨hφ, h1⟩ := isState_iff.1 hφ
  --> hφ : φ ∈ fermions N up;  h1 : ‖φ‖ = 1
  rw [lt_min_iff, lt_div_iff₀ hC0] at hE
  -- That state has a bounded kinetic energy, so it keeps at least half of its norm.
  --> hE : energy ⇑V ⇑φ < 1 ∧ energy ⇑V ⇑φ * C < ε ^ 2
  have hnorm : 1 / 2 ≤ ‖η.conv φ‖ := by
    have := (hη.le_inner_conv_self φ (C := 1 / 2) fun v hv => by
      --> v : Config N;  hv : ‖v‖ < δ  ⊢ ‖(TestFn.deriv v) φ‖ ≤ 1 / 2
      grw [norm_deriv_le, hK φ h1, hE.1, le_abs_self K, (lt_min_iff.1 hv).2]
      --> ⊢ (3 * ↑N + 2 * |K| + 2)⁻¹ * (3 * ↑N / 2 + (1 + |K|)) ≤ 1 / 2
      exact le_of_eq (by field)).trans (real_inner_le_norm ..)
    --> this : ‖φ‖ ^ 2 - ‖φ‖ * (1 / 2) ≤ ‖φ‖ * ‖η.conv φ‖
    rw [h1] at this
    --> this : 1 ^ 2 - 1 * (1 / 2) ≤ 1 * ‖η.conv φ‖
    linarith
  refine ⟨_, isState_normalize (hs.conv_mem hφ) (norm_pos_iff.1 (by linarith)), ?_⟩
  --> ⊢ ‖(hamiltonian V) (‖η.conv φ‖⁻¹ • η.conv φ)‖ ≤ 6 * ε
  rw [map_smul, norm_smul, norm_inv, norm_norm]
  -- The residual `r` is `η ⋆ H φ` up to a commutator, and `H φ` is small against smooth functions.
  --> ⊢ ‖η.conv φ‖⁻¹ * ‖(hamiltonian V) (η.conv φ)‖ ≤ 6 * ε
  set r := hamiltonian V (η.conv φ) with hr
  --> ⊢ ‖η.conv φ‖⁻¹ * ‖r‖ ≤ 6 * ε
  have hcomm : ‖r‖ ^ 2 ≤ ⟪η.conv r, hamiltonian V φ⟫ + ‖r‖ * ε := by
    have := hη.inner_smul_conv_sub_le r φ (V := V) (C := ε) fun v hv x => by
      --> v : Config N;  hv : ‖v‖ < δ;  x : Config N  ⊢ |((Smooth.deriv v) V) x| ≤ ε
      grw [hL, (lt_min_iff.1 hv).1, mul_div_cancel₀ _ hL0.ne']
    --> this : ⟪r, V • η.conv φ⟫ - ⟪r, η.conv (V • φ)⟫ ≤ ‖r‖ * (ε * ‖φ‖)
    have hr := congr(⟪r, $hr⟫)
    --> hr : ⟪r, r⟫ = ⟪r, (hamiltonian V) (η.conv φ)⟫
    simp only [← hη.inner_conv_comm, hamiltonian_apply, kineticOp_conv, map_add, inner_add_right,
      real_inner_self_eq_norm_sq, h1] at hr this ⊢
    --> hr : ‖r‖ ^ 2 = ⟪r, η.conv (kineticOp φ)⟫ + ⟪r, V • η.conv φ⟫
    --> this : ⟪r, V • η.conv φ⟫ - ⟪r, η.conv (V • φ)⟫ ≤ ‖r‖ * (ε * 1)
    --> ⊢ ‖r‖ ^ 2 ≤ ⟪r, η.conv (kineticOp φ)⟫ + ⟪r, η.conv (V • φ)⟫ + ‖r‖ * ε
    linarith
  -- The second claim is the Cauchy-Schwarz inequality for the nonnegative form of `H`.
  have hpos := h0 (C • φ - η.conv r) <|
    sub_mem (Submodule.smul_mem _ _ hφ) (hs.conv_mem (hV.hamiltonian_mem (hs.conv_mem hφ)))
  --> hpos : 0 ≤ energy ⇑V ⇑(C • φ - η.conv r)
  simp only [energy_eq_inner, map_sub, map_smul, inner_sub_left, inner_sub_right, inner_smul_right,
    real_inner_smul_left, inner_hamiltonian_comm V φ (η.conv r)] at hpos hC hE
  --> hpos : 0 ≤ C * (C * ⟪φ, (hamiltonian V) φ⟫ - ⟪η.conv r, (hamiltonian V) φ⟫) - (C * ⟪η.conv r, (hamiltonian V) φ⟫ - ⟪η.conv r, (hamiltonian V) (η.conv r)⟫)
  --> hC : ∀ (ψ : TestFn (Config N)), ⟪η.conv ψ, (hamiltonian V) (η.conv ψ)⟫ ≤ C * ‖ψ‖ ^ 2
  --> hE : ⟪φ, (hamiltonian V) φ⟫ < 1 ∧ ⟪φ, (hamiltonian V) φ⟫ * C < ε ^ 2
  have key : ‖r‖ ^ 2 ≤ ε ^ 2 + 2 * ‖r‖ * ε :=
    le_of_mul_le_mul_left (by linear_combination 2 * C * hcomm + hpos + hC r + C * hE.2.le) hC0
  grw [← hnorm, show ‖r‖ ≤ 3 * ε by nlinarith only [key, hε]]
  --> ⊢ (1 / 2)⁻¹ * (3 * ε) ≤ 6 * ε
  linarith

/-- The ground-state energy in the potential `V` is `0`, and `ψ` is a Weyl sequence for it. -/
structure IsGroundSeq (up : ℕ) (V : Smooth (Config N)) (ψ : ℕ → TestFn (Config N)) : Prop where
  symmetric : IsSymmetric V
  nonneg : ∀ φ ∈ fermions N up, 0 ≤ energy V φ
  isState n : IsState N up (ψ n)
  tendsto : Tendsto (fun n => hamiltonian V (ψ n)) atTop (𝓝 0)

theorem energy_sub_const (V : Smooth (Config N)) (E : ℝ) (ψ : TestFn (Config N)) :
    energy ⇑(V - E • 1) ψ = energy V ψ - E * ‖ψ‖ ^ 2 := by
  simp only [energy_eq_inner, hamiltonian_apply, sub_smul, smul_one_smul, ← add_sub_assoc,
    inner_sub_right, inner_smul_right, real_inner_self_eq_norm_sq]

/-- **Approximate ground states exist**, with an energy below that of any given state. -/
theorem exists_isGroundSeq (hV : IsSymmetric V) {χ : Config N → ℝ} (hχ : IsState N up χ) :
    ∃ E ≤ energy V χ, ∃ ψ, IsGroundSeq up (V - E • 1) ψ := by
  obtain ⟨K, hK⟩ := exists_kinetic_le V
  -- Let `E` be the infimum of the energy.
  --> K : ℝ;  hK : ∀ (ψ : TestFn (Config N)), ‖ψ‖ = 1 → kinetic ⇑ψ ≤ energy ⇑V ⇑ψ + K
  let S := (fun φ : TestFn (Config N) => energy V φ) '' {φ | IsState N up φ}
  have hS : energy V χ ∈ S := ⟨.mk χ hχ.1 hχ.2.1, hχ, rfl⟩
  obtain ⟨E, hE⟩ := Real.exists_isGLB ⟨_, hS⟩ ⟨-K, by
    --> ⊢ -K ∈ lowerBounds S
    rintro _ ⟨φ, hφ, rfl⟩
    --> φ : TestFn (Config N);  hφ : φ ∈ {φ | IsState N up ⇑φ}  ⊢ -K ≤ (fun φ => energy ⇑V ⇑φ) φ
    linarith [hK φ (isState_iff.1 hφ).2, show 0 ≤ kinetic φ by rw [kinetic_eq_sum]; /-> ⊢ 0 ≤ (∑ a, ‖(TestFn.deriv (axis a)) φ‖ ^ 2) / 2 -/ positivity]⟩
  --> E : ℝ;  hE : IsGLB S E
  have hV' : IsSymmetric ⇑(V - E • 1) := fun σ x => by simp [hV σ]
  -- Then `H - E` is nonnegative on all antisymmetric functions, whatever their norm.
  have h0 (φ) (hφ : φ ∈ fermions N up) : 0 ≤ energy ⇑(V - E • 1) φ := by
    obtain rfl | h := eq_or_ne φ 0
    --> hφ : 0 ∈ fermions N up  ⊢ 0 ≤ energy ⇑(V - E • 1) ⇑0
    · rw [energy_eq_inner, inner_zero_left]
    --> h : φ ≠ 0
    grw [energy_sub_const, hE.1 ⟨_, isState_normalize hφ h, rfl⟩]
    --> ⊢ 0 ≤ energy ⇑V ⇑φ - (fun φ => energy ⇑V ⇑φ) (‖φ‖⁻¹ • φ) * ‖φ‖ ^ 2
    simp only [energy_eq_inner, map_smul, real_inner_smul_left, inner_smul_right]
    --> ⊢ 0 ≤ ⟪φ, (hamiltonian V) φ⟫ - ‖φ‖⁻¹ * (‖φ‖⁻¹ * ⟪φ, (hamiltonian V) φ⟫) * ‖φ‖ ^ 2
    exact le_of_eq (by field)
  choose ψ hψ hle using fun n : ℕ => exists_norm_hamiltonian_le hV' h0 (fun ε hε => by
    --> n : ℕ;  ε : ℝ;  hε : ε > 0  ⊢ ∃ φ, IsState N up ⇑φ ∧ energy ⇑(V - E • 1) ⇑φ < ε
    obtain ⟨_, ⟨φ, hφ, rfl⟩, -, h⟩ := hE.exists_between_self_add hε
    --> φ : TestFn (Config N);  hφ : φ ∈ {φ | IsState N up ⇑φ};  h : (fun φ => energy ⇑V ⇑φ) φ < E + ε
    exact ⟨φ, hφ, by rw [energy_sub_const, (isState_iff.1 hφ).2]; linarith⟩) n.one_div_pos_of_nat
  --> ψ : ℕ → TestFn (Config N);  hψ : ∀ (n : ℕ), IsState N up ⇑(ψ n)
  --> hle : ∀ (n : ℕ), ‖(hamiltonian (V - E • 1)) (ψ n)‖ ≤ 6 * (1 / (↑n + 1))
  exact ⟨E, hE.1 hS, ψ, hV', h0, hψ,
    squeeze_zero_norm hle <| by
      --> ⊢ Tendsto (fun n => 6 * (1 / (↑n + 1))) atTop (𝓝 0)
      simpa using tendsto_one_div_add_atTop_nhds_zero_nat.const_mul (6 : ℝ)⟩

/-! ### Their derivatives are bounded -/

/-- The sequence is bounded in `L²`. -/
abbrev IsBddSeq (ψ : ℕ → TestFn (Config N)) : Prop := ψ =O[atTop] fun _ => (1 : ℝ)

variable {φ ψ : ℕ → TestFn (Config N)}

theorem IsBddSeq.smooth_smul (h : IsBddSeq ψ) (F : Smooth (Config N)) : IsBddSeq (F • ψ ·) :=
  have ⟨_, _, hC⟩ := exists_norm_smul_le F
  (isBigO_of_le' _ fun n => hC (ψ n)).trans h

theorem isBddSeq_deriv {C : ℝ} (h : ∀ᶠ n in atTop, kinetic (ψ n) ≤ C) (v : Config N) :
    IsBddSeq fun n => ∂[v] (ψ n) :=
  .of_bound (‖v‖ * (3 * N / 2 + C)) <|
    h.mono fun n hn => by grw [norm_deriv_le, hn, norm_one, mul_one]

namespace IsGroundSeq

variable (h : IsGroundSeq up V ψ)
include h

theorem norm_eq (n : ℕ) : ‖ψ n‖ = 1 := (isState_iff.1 (h.isState n)).2

theorem bdd : IsBddSeq ψ := isBigO_of_le _ (by simp [h.norm_eq])

theorem exists_norm_kineticOp_le : ∃ C, ∀ᶠ n in atTop, ‖kineticOp (ψ n)‖ ≤ C := by
  simpa [hamiltonian_apply] using ((h.tendsto.isBigO_one ℝ).sub (h.bdd.smooth_smul V)).bound

/-- Approximate ground states have bounded kinetic energy. -/
theorem bdd_deriv (v : Config N) : IsBddSeq fun n => ∂[v] (ψ n) :=
  have ⟨C, hC⟩ := h.exists_norm_kineticOp_le
  isBddSeq_deriv (C := C)
    (hC.mono fun n hn => by grw [kinetic_eq_inner, real_inner_le_norm, h.norm_eq, one_mul, hn]) v

/-- Elliptic regularity: the second derivatives of approximate ground states are bounded in `L²`. -/
theorem bdd_deriv_deriv (w v : Config N) : IsBddSeq fun n => ∂[v] (∂[w] (ψ n)) := by
  obtain ⟨C, hC⟩ := h.exists_norm_kineticOp_le
  --> C : ℝ;  hC : ∀ᶠ (n : ℕ) in atTop, ‖kineticOp (ψ n)‖ ≤ C
  simp only [deriv_eq_sum_axis _ w, map_sum, map_smul]
  --> ⊢ IsBddSeq fun n => ∑ x, (w x.1).ofLp x.2 • (TestFn.deriv v) ((TestFn.deriv (axis x)) (ψ n))
  refine .fun_sum fun a _ => .const_smul_left (isBddSeq_deriv (C := 2 * C ^ 2) ?_ v) (w a.1 a.2)
  --> a : Fin N × Fin 3;  x✝ : a ∈ Finset.univ
  --> ⊢ ∀ᶠ (n : ℕ) in atTop, kinetic ⇑((TestFn.deriv (axis a)) (ψ n)) ≤ 2 * C ^ 2
  exact hC.mono fun n hn => by grw [kinetic_deriv_le, hn]

/-- Against any bounded sequence, approximate ground states act like exact ones. -/
theorem tendsto_inner (hφ : IsBddSeq φ) :
    Tendsto (fun n => ⟪φ n, hamiltonian V (ψ n)⟫) atTop (𝓝 0) :=
  h.tendsto.op_zero_isBoundedUnder_le hφ.isBoundedUnder_le (fun a b => ⟪b, a⟫)
    fun _ _ => (norm_inner_le_norm ..).trans_eq (mul_comm ..)

end IsGroundSeq

end Jellium.SumRule

end

end Jellium.Lower.SumRule.GroundState

section Jellium.Lower.SumRule.Moments

/-!
# The first and third moments of the density fluctuations

We apply `moment_inequality` to a Fourier component `ρ_q` of the density.
The zeroth moment is the structure factor, and the odd moments are means of commutators, which can
be computed: `m 1 = N q² / 2` (Feynman) and `m 3 = thirdMoment` (Puff). The outcome is
`IsGroundSeq.sum_rule`, a lower bound on the structure factor.

We avoid complex wave functions by treating the waves `cos (q x + θ)` for `θ = 0` and `θ = π / 2`.
-/

open MeasureTheory Filter Topology Real
open scoped RealInnerProductSpace Shortcuts

noncomputable section

namespace Jellium.SumRule

open TestFn

variable {N up : ℕ} (q : Space) (θ : ℝ)

section Operators

variable (i j : Fin N) (V F : Smooth (Config N)) (φ ψ : TestFn (Config N)) (v x : Config N)

/-! ### Waves of the density and of the current -/

/-- A plane wave in the position of particle `i`. -/
def wave : Smooth (Config N) :=
  ⟨fun x => cos (⟪q, x i⟫ + θ), fun _ => .cos (E := Config N) (innerSL ℝ q ∘L .proj i) θ⟩

theorem wave_apply : wave q θ i x = cos (⟪q, x i⟫ + θ) := rfl

theorem wave_add_apply : wave q (θ + π / 2) i x = -sin (⟪q, x i⟫ + θ) := by
  rw [wave_apply, ← add_assoc, cos_add_pi_div_two]

theorem deriv_wave : Smooth.deriv v (wave q θ i) = ⟪q, v i⟫ • wave q (θ + π / 2) i := by
  ext x
  --> x : Config N  ⊢ ((Smooth.deriv v) (wave q θ i)) x = (⟪q, v i⟫ • wave q (θ + π / 2) i) x
  rw [smul_apply, wave_add_apply, smul_eq_mul, mul_comm]
  --> ⊢ ((Smooth.deriv v) (wave q θ i)) x = -sin (⟪q, x i⟫ + θ) * ⟪q, v i⟫
  exact Smooth.deriv_eq (F := wave q θ i)
    ((innerSL ℝ q ∘L .proj i : Config N →L[ℝ] ℝ).hasFDerivAt.add_const θ).cos v

theorem wave_add_add : wave q (θ + π / 2 + π / 2) i = -wave q θ i := by
  ext x
  --> x : Config N  ⊢ (wave q (θ + π / 2 + π / 2) i) x = (-wave q θ i) x
  simp only [neg_apply, wave_apply, ← add_assoc, cos_add_pi_div_two, sin_add_pi_div_two]

theorem cos_eq_wave :
    cos ⟪q, x i - x j⟫ =
      wave q θ i x * wave q θ j x + wave q (θ + π / 2) i x * wave q (θ + π / 2) j x := by
  rw [wave_add_apply, wave_add_apply, wave_apply, wave_apply, neg_mul_neg, ← cos_sub,
    add_sub_add_right_eq_sub, inner_sub_right]

theorem wave_sq_add_sq : wave q θ i x ^ 2 + wave q (θ + π / 2) i x ^ 2 = 1 := by
  simp [sq, ← cos_eq_wave]

theorem inner_single : ⟪q, (Pi.single i q : Config N) j⟫ = if j = i then ‖q‖ ^ 2 else 0 := by
  split_ifs with h <;> simp [h]

theorem inner_axis (k : Fin 3) : ⟪q, axis (i, k) j⟫ = if j = i then q k else 0 := by
  split_ifs with h <;> simp [axis, h, EuclideanSpace.inner_single_right]

theorem deriv_single : ∂[Pi.single i q] ψ = ∑ k, q k • ∂[axis (i, k)] ψ := by
  rw [deriv_eq_sum_axis, Fintype.sum_prod_type, Fintype.sum_eq_single i fun j h => by simp [h]]
  --> ⊢ ∑ y, (Pi.single i q (i, y).1).ofLp (i, y).2 • (TestFn.deriv (axis (i, y))) ψ = …
  simp only [Pi.single_eq_same]

/-- The antisymmetric operator that moves particle `i` with the velocity `q cos (q x + θ)`. -/
def push : TestFn (Config N) →ₗ[ℝ] TestFn (Config N) :=
  wave q θ i • ∂[Pi.single i q] + (‖q‖ ^ 2 / 2) • wave q (θ + π / 2) i • .id

/-- The longitudinal current, which moves every particle with the velocity `q cos (q x + θ)`. -/
def current : TestFn (Config N) →ₗ[ℝ] TestFn (Config N) := ∑ i, push q θ i

/-- The rate at which a function `F` of the positions changes in the motion that the current
generates. -/
def drift : Smooth (Config N) := ∑ i, wave q θ i * Smooth.deriv (Pi.single i q) F

/-- A Fourier component of the density, less a constant. -/
def densityWave (c : ℝ) : Smooth (Config N) := ∑ i, wave q θ i - c • 1

theorem push_apply :
    push q θ i ψ = wave q θ i • ∂[Pi.single i q] ψ + (‖q‖ ^ 2 / 2) • wave q (θ + π / 2) i • ψ := rfl

theorem current_apply : current q θ ψ = ∑ i, push q θ i ψ := LinearMap.sum_apply ..

/-- The current is antisymmetric. -/
theorem inner_current : ⟪current q θ φ, ψ⟫ = -⟪φ, current q θ ψ⟫ := by
  simp only [current_apply, sum_inner, inner_sum, ← Finset.sum_neg_distrib]
  --> ⊢ ∑ i, ⟪(push q θ i) φ, ψ⟫ = ∑ x, -⟪φ, (push q θ x) ψ⟫
  congr! 1 with i
  --> i : Fin N;  a✝ : i ∈ Finset.univ  ⊢ ⟪(push q θ i) φ, ψ⟫ = -⟪φ, (push q θ i) ψ⟫
  simp only [push_apply, inner_add_left, inner_add_right, inner_smul_right, ← inner_smul,
    inner_deriv, TestFn.deriv_smul, deriv_wave, inner_single, ite_true, smul_assoc,
    real_inner_smul_left]
  --> ⊢ ⟪wave q θ i • (TestFn.deriv (Pi.single i q)) φ, ψ⟫ + ‖q‖ ^ 2 / 2 * ⟪wave q (θ + π / 2) i • φ, ψ⟫ = -(-(⟪wave q θ i • (TestFn.deriv (Pi.single i q)) φ, ψ⟫ + ‖q‖ ^ 2 * ⟪wave q (θ + π / 2) i • φ, ψ⟫) + ‖q‖ ^ 2 / 2 * ⟪wave q (θ + π / 2) i • φ, ψ⟫)
  ring

/-- The commutator of the current with a function is its drift. -/
theorem current_smul : current q θ (F • ψ) = F • current q θ ψ + drift q θ F • ψ := by
  simp only [current_apply, drift, Finset.smul_sum, Finset.sum_smul, ← Finset.sum_add_distrib]
  --> ⊢ ∑ i, (push q θ i) (F • ψ) = ∑ x, (F • (push q θ x) ψ + (wave q θ x * (Smooth.deriv (Pi.single x q)) F) • ψ)
  refine Finset.sum_congr rfl fun i _ => ext fun x => ?_
  --> i : Fin N;  x✝ : i ∈ Finset.univ;  x : Config N
  --> ⊢ ((push q θ i) (F • ψ)) x = (F • (push q θ i) ψ + (wave q θ i * (Smooth.deriv (Pi.single i q)) F) • ψ) x
  simp only [push_apply, TestFn.deriv_smul, add_apply, smooth_smul_apply, smul_apply, smul_eq_mul,
    mul_apply]
  --> ⊢ (wave q θ i) x * (F x * ((TestFn.deriv (Pi.single i q)) ψ) x + ((Smooth.deriv (Pi.single i q)) F) x * ψ x) + ‖q‖ ^ 2 / 2 * ((wave q (θ + π / 2) i) x * (F x * ψ x)) = F x * ((wave q θ i) x * ((TestFn.deriv (Pi.single i q)) ψ) x + ‖q‖ ^ 2 / 2 * ((wave q (θ + π / 2) i) x * ψ x)) + (wave q θ i) x * ((Smooth.deriv (Pi.single i q)) F) x * ψ x
  ring

theorem inner_smul_current : ⟪F • ψ, current q θ ψ⟫ = -⟪ψ, drift q θ F • ψ⟫ / 2 := by
  have h := inner_current q θ ψ (F • ψ)
  --> h : ⟪(current q θ) ψ, F • ψ⟫ = -⟪ψ, (current q θ) (F • ψ)⟫
  rw [current_smul, inner_add_right, ← ψ.inner_smul, real_inner_comm] at h
  --> h : ⟪F • ψ, (current q θ) ψ⟫ = -(⟪F • ψ, (current q θ) ψ⟫ + ⟪ψ, drift q θ F • ψ⟫)
  linarith

/-- The commutator of a derivative with the current. -/
theorem deriv_current :
    ∂[v] (current q θ ψ) = current q θ (∂[v] ψ) + ∑ i, ⟪q, v i⟫ • push q (θ + π / 2) i ψ := by
  simp only [current_apply, map_sum, ← Finset.sum_add_distrib]
  --> ⊢ ∑ x, (TestFn.deriv v) ((push q θ x) ψ) = ∑ x, ((push q θ x) ((TestFn.deriv v) ψ) + ⟪q, v x⟫ • (push q (θ + π / 2) x) ψ)
  refine Finset.sum_congr rfl fun i _ => ?_
  --> i : Fin N;  x✝ : i ∈ Finset.univ
  --> ⊢ (TestFn.deriv v) ((push q θ i) ψ) = (push q θ i) ((TestFn.deriv v) ψ) + ⟪q, v i⟫ • (push q (θ + π / 2) i) ψ
  simp only [push_apply, map_add, map_smul, TestFn.deriv_smul, deriv_wave, ψ.deriv_comm v]
  ext x
  --> x : Config N  ⊢ (long)
  simp only [add_apply, smooth_smul_apply, smul_apply, smul_eq_mul]
  ring

theorem drift_wave (θ' : ℝ) :
    drift q θ (wave q θ' i) = ‖q‖ ^ 2 • (wave q θ i * wave q (θ' + π / 2) i) := by
  simp [drift, deriv_wave, inner_single]

/-- The commutator of two currents that are out of phase is a momentum. -/
theorem push_current :
    push q (θ + π / 2) i (current q θ ψ) =
      current q θ (push q (θ + π / 2) i ψ) + ‖q‖ ^ 2 • ∂[Pi.single i q] ψ := by
  simp only [push_apply, map_add, map_smul, deriv_current, current_smul, drift_wave, inner_single,
    ite_smul, zero_smul, Fintype.sum_ite_eq']
  ext x
  --> x : Config N  ⊢ (long)
  simp only [wave_add_add, add_apply, smooth_smul_apply, smul_apply, smul_eq_mul, mul_apply,
    neg_apply]
  linear_combination ‖q‖ ^ 2 * ∂[Pi.single i q] ψ x * wave_sq_add_sq q θ i x

theorem deriv_densityWave (c : ℝ) :
    Smooth.deriv v (densityWave q θ c) = ∑ i, ⟪q, v i⟫ • wave q (θ + π / 2) i := by
  simp [densityWave, deriv_wave]

/-! ### The first moment -/

/-- **The continuity equation.** The commutator of a wave of the density with the Hamiltonian is a
current. -/
theorem hamiltonian_densityWave (c : ℝ) :
    hamiltonian V (densityWave (N := N) q θ c • ψ) =
      densityWave (N := N) q θ c • hamiltonian V ψ - current q (θ + π / 2) ψ := by
  rw [hamiltonian_apply, hamiltonian_apply, smul_add, smul_comm V, add_sub_right_comm, add_left_inj]
  --> ⊢ kineticOp (densityWave q θ c • ψ) = densityWave q θ c • kineticOp ψ - (current q (θ + π / 2)) ψ
  simp only [kineticOp_apply, current_apply, Fintype.sum_prod_type, Finset.smul_sum,
    ← Finset.sum_sub_distrib]
  --> ⊢ ∑ x, ∑ x_1, (-1 / 2) • (TestFn.deriv (axis (x, x_1))) ((TestFn.deriv (axis (x, x_1))) (densityWave q θ c • ψ)) = ∑ x, (∑ x_1, densityWave q θ c • (-1 / 2) • (TestFn.deriv (axis (x, x_1))) ((TestFn.deriv (axis (x, x_1))) ψ) - (push q (θ + π / 2) x) ψ)
  refine Finset.sum_congr rfl fun i _ => ?_
  --> i : Fin N;  x✝ : i ∈ Finset.univ
  --> ⊢ ∑ x, (-1 / 2) • (TestFn.deriv (axis (i, x))) ((TestFn.deriv (axis (i, x))) (densityWave q θ c • ψ)) = ∑ x, densityWave q θ c • (-1 / 2) • (TestFn.deriv (axis (i, x))) ((TestFn.deriv (axis (i, x))) ψ) - (push q (θ + π / 2) i) ψ
  simp only [push_apply, deriv_single, TestFn.deriv_smul, map_add, map_smul, deriv_densityWave,
    deriv_wave, inner_axis, ite_smul, zero_smul, Fintype.sum_ite_eq', ite_true,
    EuclideanSpace.real_norm_sq_eq]
  ext x
  --> x : Config N  ⊢ (long)
  simp only [Fin.sum_univ_three, add_apply, sub_apply, smooth_smul_apply, smul_apply, smul_eq_mul]
  ring

/-- **The f-sum rule.** For the cosine and the sine together, the commutator of the current with the
density is the constant `N q²`. -/
theorem drift_densityWave_add (a b : ℝ) :
    drift q (θ + π / 2) (densityWave q θ a) +
        drift q (θ + π / 2 + π / 2) (densityWave q (θ + π / 2) b) =
      (N * ‖q‖ ^ 2) • (1 : Smooth (Config N)) := by
  ext x
  --> x : Config N  ⊢ (… + …) x = ((↑N * ‖q‖ ^ 2) • 1) x
  simp [drift, deriv_densityWave, inner_single, ← Finset.sum_add_distrib, ← mul_add, ← cos_eq_wave]

/-! ### The third moment -/

/-- Half the second derivative of the kinetic energy, in the motion that the current generates. -/
theorem kinetic_current :
    ⟪current q θ ψ, kineticOp (current q θ ψ)⟫ + ⟪current q θ (current q θ ψ), kineticOp ψ⟫ =
      ‖q‖ ^ 2 * (∑ i, (‖push q (θ + π / 2) i ψ‖ ^ 2 + ‖∂[Pi.single i q] ψ‖ ^ 2)) / 2 := by
  simp only [inner_kineticOp, ← add_div, ← Finset.sum_add_distrib, Fintype.sum_prod_type,
    Finset.mul_sum]
  --> ⊢ (∑ x, ∑ x_1, (⟪(TestFn.deriv (axis (x, x_1))) ((current q θ) ψ), (TestFn.deriv (axis (x, x_1))) ((current q θ) ψ)⟫ + ⟪(TestFn.deriv (axis (x, x_1))) ((current q θ) ((current q θ) ψ)), (TestFn.deriv (axis (x, x_1))) ψ⟫)) / 2 = (∑ i, ‖q‖ ^ 2 * …) / 2
  congr! 2 with i
  --> i : Fin N;  a✝ : i ∈ Finset.univ
  --> ⊢ ∑ x, (⟪(TestFn.deriv (axis (i, x))) ((current q θ) ψ), (TestFn.deriv (axis (i, x))) ((current q θ) ψ)⟫ + ⟪(TestFn.deriv (axis (i, x))) ((current q θ) ((current q θ) ψ)), (TestFn.deriv (axis (i, x))) ψ⟫) = …
  have h := congr(⟪∂[Pi.single i q] ψ, $(deriv_single q i ψ)⟫)
  --> h : ⟪(TestFn.deriv (Pi.single i q)) ψ, (TestFn.deriv (Pi.single i q)) ψ⟫ = ⟪(TestFn.deriv (Pi.single i q)) ψ, ∑ k, q.ofLp k • (TestFn.deriv (axis (i, k))) ψ⟫
  simp only [inner_sum, inner_smul_right, real_inner_self_eq_norm_sq] at h
  --> h : ‖(TestFn.deriv (Pi.single i q)) ψ‖ ^ 2 = ∑ x, q.ofLp x * ⟪(TestFn.deriv (Pi.single i q)) ψ, (TestFn.deriv (axis (i, x))) ψ⟫
  simp only [deriv_current, inner_axis, ite_smul, zero_smul, Fintype.sum_ite_eq', push_current,
    map_add, map_smul]
  generalize push q (θ + π / 2) i ψ = φ
  --> φ : TestFn (Config N)
  --> ⊢ ∑ x, (⟪(current q θ) ((TestFn.deriv (axis (i, x))) ψ) + q.ofLp x • φ, (current q θ) ((TestFn.deriv (axis (i, x))) ψ) + q.ofLp x • φ⟫ + ⟪(current q θ) ((current q θ) ((TestFn.deriv (axis (i, x))) ψ)) + q.ofLp x • (current q θ) φ + q.ofLp x • ((current q θ) φ + ‖q‖ ^ 2 • (TestFn.deriv (Pi.single i q)) ψ), (TestFn.deriv (axis (i, x))) ψ⟫) = ‖q‖ ^ 2 * (‖φ‖ ^ 2 + …)
  simp only [inner_add_left, inner_add_right, real_inner_smul_left, inner_smul_right,
    inner_current q θ φ, inner_current q θ (current q θ _), real_inner_comm φ (current q θ _),
    real_inner_self_eq_norm_sq, h, EuclideanSpace.real_norm_sq_eq, Fin.sum_univ_three]
  ring

/-- Half the second derivative of the potential energy, in the motion that the current generates. -/
theorem potential_current :
    ⟪current q θ ψ, V • current q θ ψ⟫ + ⟪current q θ (current q θ ψ), V • ψ⟫ =
      ⟪ψ, drift q θ (drift q θ V) • ψ⟫ / 2 := by
  rw [inner_current q θ (current q θ ψ), current_smul, inner_add_right,
    real_inner_comm (drift q θ V • ψ), inner_smul_current]
  --> ⊢ … + -(⟪(current q θ) ψ, V • (current q θ) ψ⟫ + -⟪ψ, drift q θ (drift q θ V) • ψ⟫ / 2) = …
  ring

theorem norm_push_sq_add :
    ‖push q θ i ψ‖ ^ 2 + ‖push q (θ + π / 2) i ψ‖ ^ 2 =
      ‖∂[Pi.single i q] ψ‖ ^ 2 + ‖(‖q‖ ^ 2 / 2) • ψ‖ ^ 2 := by
  simp only [norm_sq, ← integral_add (integrable_sq _) (integrable_sq _)]
  --> ⊢ ∫ (a : Config N), ((push q θ i) ψ) a ^ 2 + ((push q (θ + π / 2) i) ψ) a ^ 2 = ∫ (a : Fin N → Space), ((TestFn.deriv (Pi.single i q)) ψ) a ^ 2 + ((‖q‖ ^ 2 / 2) • ψ) a ^ 2
  congr! 2 with x
  --> x : Config N
  --> ⊢ ((push q θ i) ψ) x ^ 2 + ((push q (θ + π / 2) i) ψ) x ^ 2 = ((TestFn.deriv (Pi.single i q)) ψ) x ^ 2 + ((‖q‖ ^ 2 / 2) • ψ) x ^ 2
  simp only [push_apply, wave_add_add, add_apply, neg_apply, smooth_smul_apply, smul_apply,
    smul_eq_mul]
  --> ⊢ ((wave q θ i) x * … + ‖q‖ ^ 2 / 2 * ((wave q (θ + π / 2) i) x * ψ x)) ^ 2 + ((wave q (θ + π / 2) i) x * ((TestFn.deriv (Pi.single i q)) ψ) x + ‖q‖ ^ 2 / 2 * (-(wave q θ i) x * ψ x)) ^ 2 = ((TestFn.deriv (Pi.single i q)) ψ) x ^ 2 + (‖q‖ ^ 2 / 2 * ψ x) ^ 2
  linear_combination (∂[Pi.single i q] ψ x ^ 2 + (‖q‖ ^ 2 / 2 * ψ x) ^ 2) * wave_sq_add_sq q θ i x

/-- The restoring force of a potential against a longitudinal wave of displacements. -/
def stiffness : Smooth (Config N) →ₗ[ℝ] ℝ where
  toFun V := (∑ i, ∑ j,
    cos ⟪q, x i - x j⟫ * Smooth.deriv (Pi.single i q) (Smooth.deriv (Pi.single j q) V) x) / 2
  map_add' _ _ := by simp only [map_add, add_apply, mul_add, Finset.sum_add_distrib, add_div]
  map_smul' c _ := by simp [mul_left_comm _ c, ← Finset.mul_sum, mul_div_assoc]

/-- The second-order change of a potential under a wave of displacements. The terms that depend on
the phase of the wave cancel between the cosine and the sine. -/
theorem drift_drift_add :
    (drift q θ (drift q θ V) + drift q (θ + π / 2) (drift q (θ + π / 2) V)) x =
      2 * stiffness q x V := by
  refine .trans ?_ (mul_div_cancel₀ _ two_ne_zero).symm
  --> ⊢ … = ∑ i, ∑ j, cos ⟪q, x i - x j⟫ * ((Smooth.deriv (Pi.single i q)) ((Smooth.deriv (Pi.single j q)) V)) x
  simp only [drift, map_sum, Finset.mul_sum, ← Finset.sum_add_distrib, sum_apply]
  --> ⊢ ∑ x_1, ∑ i, (wave q θ x_1 * (Smooth.deriv (Pi.single x_1 q)) (wave q θ i * (Smooth.deriv (Pi.single i q)) V) + wave q (θ + π / 2) x_1 * (Smooth.deriv (Pi.single x_1 q)) (wave q (θ + π / 2) i * (Smooth.deriv (Pi.single i q)) V)) x = …
  congr! 2 with i _ j
  --> i : Fin N;  a✝¹ : i ∈ Finset.univ;  j : Fin N;  a✝ : j ∈ Finset.univ
  --> ⊢ (wave q θ i * (Smooth.deriv (Pi.single i q)) (wave q θ j * (Smooth.deriv (Pi.single j q)) V) + wave q (θ + π / 2) i * (Smooth.deriv (Pi.single i q)) (wave q (θ + π / 2) j * (Smooth.deriv (Pi.single j q)) V)) x = …
  simp only [Smooth.deriv_mul, deriv_wave, wave_add_add, inner_single, cos_eq_wave q θ, add_apply,
    mul_apply, neg_apply, smul_apply, smul_eq_mul]
  split_ifs with h
  --> h : j = i  ⊢ (long)
  · rw [h]
    ring
  --> h : ¬j = i  ⊢ (long)
  · ring

/-- **The third moment**: recoil, Doppler broadening and the restoring force. -/
def thirdMoment : ℝ :=
  N * ‖q‖ ^ 6 / 8 + 3 / 2 * ‖q‖ ^ 2 * ∑ i, ‖∂[Pi.single i q] ψ‖ ^ 2 + ∫ x, stiffness q x V * ψ x ^ 2

/-- Half the mean of the double commutator of the Hamiltonian with the current. -/
def doubleCommutator : ℝ :=
  ⟪current q θ ψ, hamiltonian V (current q θ ψ)⟫ + ⟪current q θ (current q θ ψ), hamiltonian V ψ⟫

/-- Puff's sum rule. This identity holds in any state, but only in a ground state is the double
commutator a moment of the excitation energy. -/
theorem doubleCommutator_add (h : ‖ψ‖ = 1) :
    doubleCommutator q θ V ψ + doubleCommutator q (θ + π / 2) V ψ = thirdMoment q V ψ := by
  have hV := ψ.inner_smul_self
    (drift q θ (drift q θ V) + drift q (θ + π / 2) (drift q (θ + π / 2) V))
  --> hV : ⟪ψ, (drift q θ (drift q θ V) + drift q (θ + π / 2) (drift q (θ + π / 2) V)) • ψ⟫ = ∫ (x : Config N), (drift q θ (drift q θ V) + drift q (θ + π / 2) (drift q (θ + π / 2) V)) x * ψ x ^ 2
  simp only [drift_drift_add, mul_assoc, integral_const_mul, add_smul, inner_add_right] at hV
  --> hV : ⟪ψ, drift q θ (drift q θ V) • ψ⟫ + ⟪ψ, … • ψ⟫ = 2 * ∫ (a : Config N), (stiffness q a) V * ψ a ^ 2
  have hT := Fintype.sum_congr _ _ fun i => norm_push_sq_add q (θ + π / 2) i ψ
  --> hT : ∑ a, (‖(push q (θ + π / 2) a) ψ‖ ^ 2 + ‖(push q (θ + π / 2 + π / 2) a) ψ‖ ^ 2) = ∑ a, (‖(TestFn.deriv (Pi.single a q)) ψ‖ ^ 2 + ‖(‖q‖ ^ 2 / 2) • ψ‖ ^ 2)
  have hK := (kinetic_current q · ψ)
  --> hK : ∀ (x : ℝ), ⟪(current q x) ψ, kineticOp ((current q x) ψ)⟫ + ⟪(current q x) ((current q x) ψ), kineticOp ψ⟫ = (‖q‖ ^ 2 * ∑ i, (‖(push q (x + π / 2) i) ψ‖ ^ 2 + ‖(TestFn.deriv (Pi.single i q)) ψ‖ ^ 2)) / 2
  simp only [Finset.sum_add_distrib, norm_smul, h, mul_one, norm_eq_abs, sq_abs, Fin.sum_const,
    nsmul_eq_mul] at hT hK
  --> hT : ∑ x, ‖(push q (θ + π / 2) x) ψ‖ ^ 2 + ∑ x, ‖(push q (θ + π / 2 + π / 2) x) ψ‖ ^ 2 = ∑ x, ‖(TestFn.deriv (Pi.single x q)) ψ‖ ^ 2 + ↑N * (‖q‖ ^ 2 / 2) ^ 2
  --> hK : ∀ (x : ℝ), … = ‖q‖ ^ 2 * (∑ x_1, ‖(push q (x + π / 2) x_1) ψ‖ ^ 2 + ∑ x, ‖(TestFn.deriv (Pi.single x q)) ψ‖ ^ 2) / 2
  simp only [doubleCommutator, thirdMoment, hamiltonian_apply, inner_add_right]
  linear_combination hK θ + hK (θ + π / 2) + potential_current q θ V ψ +
    potential_current q (θ + π / 2) V ψ + hV / 2 + ‖q‖ ^ 2 / 2 * hT

end Operators

variable {V : Smooth (Config N)} {ψ : ℕ → TestFn (Config N)} {t ε : ℝ}

/-! ### The inequality in approximate ground states -/

theorem isBddSeq_push (h : IsBddSeq ψ) (h' : ∀ v, IsBddSeq fun n => ∂[v] (ψ n)) (i : Fin N) :
    IsBddSeq fun n => push q θ i (ψ n) :=
  ((h' _).smooth_smul _).add ((h.smooth_smul _).const_smul_left (‖q‖ ^ 2 / 2))

theorem isBddSeq_current (h : IsBddSeq ψ) (h' : ∀ v, IsBddSeq fun n => ∂[v] (ψ n)) :
    IsBddSeq fun n => current q θ (ψ n) := by
  simp only [current_apply]
  --> ⊢ IsBddSeq fun n => ∑ i, (push q θ i) (ψ n)
  exact .fun_sum fun i _ => isBddSeq_push q θ h h' i

namespace IsGroundSeq

variable (h : IsGroundSeq up V ψ)
include h

theorem bdd_current_current : IsBddSeq fun n => current q θ (current q θ (ψ n)) := by
  refine isBddSeq_current q θ (isBddSeq_current q θ h.bdd h.bdd_deriv) fun v => ?_
  --> v : Config N  ⊢ IsBddSeq fun n => (TestFn.deriv v) ((current q θ) (ψ n))
  simp only [deriv_current]
  --> ⊢ IsBddSeq fun n => (current q θ) ((TestFn.deriv v) (ψ n)) + ∑ i, ⟪q, v i⟫ • (push q (θ + π / 2) i) (ψ n)
  exact (isBddSeq_current q θ (h.bdd_deriv v) (h.bdd_deriv_deriv v)).add
    (.fun_sum fun i _ => (isBddSeq_push q _ h.bdd h.bdd_deriv i).const_smul_left ⟪q, v i⟫)

/-- The inequality between the moments, for one real wave. -/
theorem sum_rule_wave (c : ℝ) (ht : 0 ≤ t) (hε : 0 < ε) :
    ∀ᶠ n in atTop, 3 * t / 4 * ⟪ψ n, drift (N := N) q (θ + π / 2) (densityWave q θ c) • ψ n⟫ ≤
      ‖densityWave (N := N) q θ c • ψ n‖ ^ 2 +
        t ^ 3 / 2 * doubleCommutator q (θ + π / 2) V (ψ n) + ε := by
  have hH := (hamiltonian_densityWave q θ V · c)
  --> hH : ∀ (x : TestFn (Config N)), (hamiltonian V) (densityWave q θ c • x) = densityWave q θ c • (hamiltonian V) x - (current q (θ + π / 2)) x
  have hF : IsSymmetric (densityWave (N := N) q θ c) := fun σ x => by
    --> σ : Equiv.Perm (Fin N);  x : Fin N → Space  ⊢ (densityWave q θ c) (x ∘ ⇑σ) = (densityWave q θ c) x
    simpa [densityWave, wave_apply] using Equiv.sum_comp σ fun i => cos (⟪q, x i⟫ + θ)
  generalize densityWave (N := N) q θ c = F at hH hF
  --> F : Smooth (Config N)
  --> hH : ∀ (x : TestFn (Config N)), (hamiltonian V) (F • x) = F • (hamiltonian V) x - (current q (θ + π / 2)) x
  --> hF : IsSymmetric ⇑F
  --> ⊢ ∀ᶠ (n : ℕ) in atTop, 3 * t / 4 * ⟪ψ n, drift q (θ + π / 2) F • ψ n⟫ ≤ ‖F • ψ n‖ ^ 2 + … + ε
  generalize θ + π / 2 = θ at hH
  -- The error term of `moment_inequality` pairs `H ψ` with bounded vectors, so it tends to zero.
  --> hH : ∀ (x : TestFn (Config N)), (hamiltonian V) (F • x) = F • (hamiltonian V) x - (current q θ) x
  --> ⊢ ∀ᶠ (n : ℕ) in atTop, 3 * t / 4 * ⟪ψ n, drift q θ F • ψ n⟫ ≤ ‖F • ψ n‖ ^ 2 + t ^ 3 / 2 * doubleCommutator q θ V (ψ n) + ε
  have h₁ := h.tendsto_inner ((h.bdd.smooth_smul F).smooth_smul F)
  --> h₁ : Tendsto (fun n => ⟪F • F • ψ n, (hamiltonian V) (ψ n)⟫) atTop (𝓝 0)
  have h₂ := h.tendsto_inner ((isBddSeq_current q θ h.bdd h.bdd_deriv).smooth_smul F)
  --> h₂ : Tendsto (fun n => ⟪F • (current q θ) (ψ n), (hamiltonian V) (ψ n)⟫) atTop (𝓝 0)
  have h₃ := h.tendsto_inner (h.bdd_current_current q θ)
  --> h₃ : Tendsto (fun n => ⟪(current q θ) ((current q θ) (ψ n)), (hamiltonian V) (ψ n)⟫) atTop (𝓝 0)
  filter_upwards [(((h₁.const_mul (t / 2)).add (h₂.const_mul (t ^ 2))).sub
    (h₃.const_mul (t ^ 3 / 2))).eventually_le_const (u := ε) (by simpa)] with n hn
  --> n : ℕ
  --> hn : t / 2 * ⟪F • F • ψ n, (hamiltonian V) (ψ n)⟫ + t ^ 2 * ⟪F • (current q θ) (ψ n), (hamiltonian V) (ψ n)⟫ - t ^ 3 / 2 * ⟪(current q θ) ((current q θ) (ψ n)), (hamiltonian V) (ψ n)⟫ ≤ ε
  obtain ⟨f, hf⟩ : ∃ f : TestFn (Config N) →ₗ[ℝ] TestFn (Config N), ∀ φ, f φ = F • φ :=
    ⟨F • .id, fun _ => rfl⟩
  have key := moment_inequality (V := fermions N up) (H := hamiltonian V) (F := f)
    (D := current q θ) (fun φ χ => by rw [real_inner_comm, inner_hamiltonian_comm])
    (fun φ χ => by simp only [hf, inner_smul]) (fun φ => by simp only [hf, hH])
    (fun φ hφ => ⟨h.symmetric.hamiltonian_mem hφ, by rw [hf]; /-> φ : TestFn (Config N);  hφ : φ ∈ fermions N up  ⊢ F • φ ∈ fermions N up -/ exact hF.smul_mem hφ⟩)
    (by simpa only [energy_eq_inner] using h.nonneg) (isState_iff.1 (h.isState n)).1 ht
  --> key : 3 * t / 2 * -⟪f (ψ n), (current q θ) (ψ n)⟫ ≤ ‖f (ψ n)‖ ^ 2 + t ^ 3 / 2 * (⟪(current q θ) (ψ n), (hamiltonian V) ((current q θ) (ψ n))⟫ + ⟪(current q θ) ((current q θ) (ψ n)), (hamiltonian V) (ψ n)⟫) + ⟪(t / 2) • f (f (ψ n)) + t ^ 2 • f ((current q θ) (ψ n)) - (t ^ 3 / 2) • (current q θ) ((current q θ) (ψ n)), (hamiltonian V) (ψ n)⟫
  simp only [hf, inner_smul_current, inner_add_left, inner_sub_left, real_inner_smul_left] at key
  --> key : 3 * t / 2 * -(-⟪ψ n, drift q θ F • ψ n⟫ / 2) ≤ ‖F • ψ n‖ ^ 2 + … + (t / 2 * ⟪F • F • ψ n, (hamiltonian V) (ψ n)⟫ + t ^ 2 * ⟪F • (current q θ) (ψ n), (hamiltonian V) (ψ n)⟫ - t ^ 3 / 2 * ⟪(current q θ) ((current q θ) (ψ n)), (hamiltonian V) (ψ n)⟫)
  rw [doubleCommutator]
  --> ⊢ … ≤ ‖F • ψ n‖ ^ 2 + t ^ 3 / 2 * (⟪(current q θ) (ψ n), (hamiltonian V) ((current q θ) (ψ n))⟫ + ⟪(current q θ) ((current q θ) (ψ n)), (hamiltonian V) (ψ n)⟫) + ε
  linear_combination key + hn

/-- **The ground state's density must fluctuate**: `3 t m₁ / 2 ≤ m₀ + t³ m₃ / 2`. The constant `z`
is arbitrary, and will be the Fourier component of the background. -/
theorem sum_rule (z : ℂ) (ht : 0 ≤ t) (hε : 0 < ε) :
    ∀ᶠ n in atTop, 3 * t / 2 * (N * ‖q‖ ^ 2 / 2) ≤
      (∫ x, ‖∑ i, Complex.exp ((-⟪q, x i⟫ : ℝ) * Complex.I) - z‖ ^ 2 * ψ n x ^ 2) +
        t ^ 3 / 2 * thirdMoment q V (ψ n) + ε := by
  -- We add the inequalities for a cosine and a sine.
  filter_upwards [h.sum_rule_wave q 0 z.re ht (half_pos hε),
    h.sum_rule_wave q (0 + π / 2) z.im ht (half_pos hε)] with n cosine sine
  --> n : ℕ
  --> cosine : 3 * t / 4 * ⟪ψ n, drift q (0 + π / 2) (densityWave q 0 z.re) • ψ n⟫ ≤ ‖densityWave q 0 z.re • ψ n‖ ^ 2 + t ^ 3 / 2 * doubleCommutator q (0 + π / 2) V (ψ n) + ε / 2
  --> sine : 3 * t / 4 * ⟪ψ n, drift q (0 + π / 2 + π / 2) (densityWave q (0 + π / 2) z.im) • ψ n⟫ ≤ ‖densityWave q (0 + π / 2) z.im • ψ n‖ ^ 2 + t ^ 3 / 2 * doubleCommutator q (0 + π / 2 + π / 2) V (ψ n) + ε / 2
  have zeroth : ∫ x, ‖∑ i, Complex.exp ((-⟪q, x i⟫ : ℝ) * Complex.I) - z‖ ^ 2 * ψ n x ^ 2 =
      ‖densityWave (N := N) q 0 z.re • ψ n‖ ^ 2 +
        ‖densityWave (N := N) q (0 + π / 2) z.im • ψ n‖ ^ 2 := by
    rw [norm_sq, norm_sq, ← integral_add (integrable_sq _) (integrable_sq _)]
    --> ⊢ … = ∫ (a : Config N), (densityWave q 0 z.re • ψ n) a ^ 2 + (densityWave q (0 + π / 2) z.im • ψ n) a ^ 2
    simp only [smooth_smul_apply, mul_pow, ← add_mul, Complex.sq_norm, Complex.normSq_apply]
    --> ⊢ ∫ (x : Config N), ((… - z).re * (∑ i, Complex.exp (↑(-⟪q, x i⟫) * Complex.I) - z).re + (∑ i, Complex.exp (↑(-⟪q, x i⟫) * Complex.I) - z).im * (∑ i, Complex.exp (↑(-⟪q, x i⟫) * Complex.I) - z).im) * (ψ n) x ^ 2 = ∫ (a : Config N), ((densityWave q 0 z.re) a ^ 2 + (densityWave q (0 + π / 2) z.im) a ^ 2) * (ψ n) a ^ 2
    simp [densityWave, wave_apply, cos_add_pi_div_two, Complex.exp_re, Complex.exp_im, sq]
  have first := congr(⟪ψ n, $(drift_densityWave_add (N := N) q 0 z.re z.im) • ψ n⟫)
  --> first : ⟪ψ n, (drift q (0 + π / 2) (densityWave q 0 z.re) + drift q (0 + π / 2 + π / 2) (densityWave q (0 + π / 2) z.im)) • ψ n⟫ = ⟪ψ n, ((↑N * ‖q‖ ^ 2) • 1) • ψ n⟫
  rw [add_smul, inner_add_right, smul_one_smul, inner_smul_right, real_inner_self_eq_norm_sq,
    h.norm_eq] at first
  --> first : ⟪ψ n, … • ψ n⟫ + ⟪ψ n, … • ψ n⟫ = ↑N * ‖q‖ ^ 2 * 1 ^ 2
  rw [zeroth, ← doubleCommutator_add q (0 + π / 2) V _ (h.norm_eq n)]
  --> ⊢ 3 * t / 2 * (↑N * ‖q‖ ^ 2 / 2) ≤ ‖densityWave q 0 z.re • ψ n‖ ^ 2 + ‖densityWave q (0 + π / 2) z.im • ψ n‖ ^ 2 + t ^ 3 / 2 * (doubleCommutator q (0 + π / 2) V (ψ n) + doubleCommutator q (0 + π / 2 + π / 2) V (ψ n)) + ε
  linear_combination cosine + sine - 3 * t / 4 * first

end IsGroundSeq

end Jellium.SumRule

end

end Jellium.Lower.SumRule.Moments

section Jellium.Lower.SumRule.Radial

/-!
# Integrals over wave vectors

The sum rule holds for each wave vector `q`, and we integrate it with radial weights. Any such
weight averages `q k * q l` to a multiple of the identity, which turns the Doppler term into the
kinetic energy.

Our weights are sums of the Fourier transforms `spectrum a` of Gaussians `exp (-a r²)`. We compute
all the integrals that they need in closed form, by integrating by parts (`stein`).
-/

open MeasureTheory Real
open scoped RealInnerProductSpace Shortcuts

noncomputable section

namespace Jellium.SumRule

/-! ### Radial weights -/

/-- `w` is radial, and has moments of all orders. -/
structure IsRadialWeight (w : Space → ℝ) : Prop where
  radial {p q} : ‖p‖ = ‖q‖ → w p = w q
  integrable (k : ℕ) : Integrable fun q => w q * ‖q‖ ^ k

namespace IsRadialWeight

variable {w : Space → ℝ} (h : IsRadialWeight w)
include h

theorem aestronglyMeasurable : AEStronglyMeasurable w := by simpa using (h.integrable 0).1

theorem mul_norm_pow (n : ℕ) : IsRadialWeight fun q => w q * ‖q‖ ^ n :=
  ⟨fun hq => by rw [h.radial hq, hq],
    fun k => by simpa only [mul_assoc, pow_add] using h.integrable (n + k)⟩

theorem integrable_mul {g : Space → ℝ} (hg : Continuous g) (C : ℝ) (k : ℕ)
    (hC : ∀ q, |g q| ≤ C * ‖q‖ ^ k) : Integrable fun q => w q * g q :=
  ((h.integrable k).norm.const_mul C).mono' (h.aestronglyMeasurable.mul hg.aestronglyMeasurable) <|
    .of_forall fun q => by
      --> ⊢ ‖w q * g q‖ ≤ C * ‖w q * ‖q‖ ^ k‖
      grw [norm_mul, norm_eq_abs (g q), hC]
      --> ⊢ ‖w q‖ * (C * ‖q‖ ^ k) ≤ C * ‖w q * ‖q‖ ^ k‖
      simp [mul_left_comm]

theorem integrable_inner_pow (v : Space) (k : ℕ) : Integrable fun q => w q * ⟪q, v⟫ ^ k :=
  h.integrable_mul (by fun_prop) (‖v‖ ^ k) k fun q => by
    --> ⊢ |⟪q, v⟫ ^ k| ≤ ‖v‖ ^ k * ‖q‖ ^ k
    grw [abs_pow, abs_real_inner_le_norm, mul_pow, mul_comm]

/-- The mean square of a cosine is `1 / 3`. -/
theorem inner_sq (v : Space) :
    HasIntegral (fun q => w q * ⟪q, v⟫ ^ 2) (‖v‖ ^ 2 / 3 * ∫ q, w q * ‖q‖ ^ 2) := by
  -- By a reflection, the integral depends only on the length of `v`. So we sum it over the three
  -- axes.
  have key {v'} (hv : ‖v‖ = ‖v'‖) :
      HasIntegral (fun q => w q * ⟪q, v'⟫ ^ 2) (∫ q, w q * ⟪q, v⟫ ^ 2) := by
    obtain ⟨R, rfl⟩ : ∃ R : Space ≃ₗᵢ[ℝ] Space, R v = v' := ⟨_, Submodule.reflection_sub hv⟩
    --> ⊢ HasIntegral (fun q => w q * ⟪q, R v⟫ ^ 2) (∫ (q : Space), w q * ⟪q, v⟫ ^ 2)
    refine ⟨h.integrable_inner_pow _ 2, (MeasureTheory.integral_comp R _).symm.trans ?_⟩
    --> ⊢ ∫ (x : Space), w (R x) * ⟪R x, R v⟫ ^ 2 = ∫ (q : Space), w q * ⟪q, v⟫ ^ 2
    simp only [R.inner_map_map, h.radial (R.norm_map _)]
  have hsum := (HasIntegral.total fun k : Fin 3 => key (v' := .single k ‖v‖) (by simp)).eq
  --> hsum : ∫ (x : Space), ∑ i, w x * ⟪x, EuclideanSpace.single i ‖v‖⟫ ^ 2 = ∑ i, ∫ (q : Space), w q * ⟪q, v⟫ ^ 2
  simp only [EuclideanSpace.inner_single_right, conj_trivial, mul_pow, ← Finset.mul_sum,
    ← EuclideanSpace.real_norm_sq_eq, mul_left_comm (w _), integral_const_mul] at hsum
  --> hsum : ‖v‖ ^ 2 * ∫ (a : Space), w a * ‖a‖ ^ 2 = ∑ i, ∫ (q : Space), w q * ⟪q, v⟫ ^ 2
  rw [Fin.sum_univ_three] at hsum
  --> hsum : … = ((∫ (q : Space), w q * ⟪q, v⟫ ^ 2) + ∫ (q : Space), w q * ⟪q, v⟫ ^ 2) + ∫ (q : Space), w q * ⟪q, v⟫ ^ 2
  exact ⟨h.integrable_inner_pow v 2, by linarith⟩

theorem inner_mul_inner (v v' : Space) :
    HasIntegral (fun q => w q * (⟪q, v⟫ * ⟪q, v'⟫)) (⟪v, v'⟫ / 3 * ∫ q, w q * ‖q‖ ^ 2) :=
  (((h.inner_sq (v + v')).sub ((h.inner_sq v).add (h.inner_sq v'))).const_mul (1 / 2)).congr
    (fun q => by rw [inner_add_right]; ring) (by rw [norm_add_sq_real]; /-> ⊢ ⟪v, v'⟫ / 3 * ∫ (q : Space), w q * ‖q‖ ^ 2 = 1 / 2 * (((‖v‖ ^ 2 + 2 * ⟪v, v'⟫ + ‖v'‖ ^ 2) / 3 * ∫ (q : Space), w q * ‖q‖ ^ 2) - ((‖v‖ ^ 2 / 3 * ∫ (q : Space), w q * ‖q‖ ^ 2) + ‖v'‖ ^ 2 / 3 * ∫ (q : Space), w q * ‖q‖ ^ 2)) -/ ring)

/-- Against a radial weight, `qᵢ qⱼ` averages to `δᵢⱼ q² / 3`. -/
theorem norm_sum_sq {H : Type*} [NormedAddCommGroup H] [InnerProductSpace ℝ H] (φ : Fin 3 → H) :
    HasIntegral (fun q => w q * ‖∑ k, q k • φ k‖ ^ 2)
      ((∑ k, ‖φ k‖ ^ 2) / 3 * ∫ q, w q * ‖q‖ ^ 2) := by
  refine (HasIntegral.total fun k : Fin 3 => .total fun l : Fin 3 =>
    (h.inner_mul_inner (.single k 1) (.single l 1)).const_mul ⟪φ k, φ l⟫).congr (fun q => ?_) ?_
  --> q : Space
  --> ⊢ w q * ‖∑ k, q.ofLp k • φ k‖ ^ 2 = ∑ i, ∑ i_1, ⟪φ i, φ i_1⟫ * (w q * (⟪q, EuclideanSpace.single i 1⟫ * ⟪q, EuclideanSpace.single i_1 1⟫))
  · simp only [← real_inner_self_eq_norm_sq, Fin.sum_univ_three, inner_add_left, inner_add_right,
      real_inner_smul_left, inner_smul_right, EuclideanSpace.inner_single_right, conj_trivial]
    ring
  --> ⊢ (∑ k, ‖φ k‖ ^ 2) / 3 * ∫ (q : Space), w q * ‖q‖ ^ 2 = ∑ i, ∑ i_1, ⟪φ i, φ i_1⟫ * (⟪EuclideanSpace.single i 1, EuclideanSpace.single i_1 1⟫ / 3 * ∫ (q : Space), w q * ‖q‖ ^ 2)
  · simp [EuclideanSpace.inner_single_right, Fin.sum_univ_three, field]

end IsRadialWeight

/-! ### Gaussian weights -/

/-- The probability density of which `exp (-a r²)` is the Fourier transform. -/
def spectrum (a : ℝ) (q : Space) : ℝ := exp (-(4 * a)⁻¹ * ‖q‖ ^ 2) / √(4 * π * a) ^ 3

variable {a : ℝ} (ha : 0 < a)
include ha

/-- The Gaussian integral in three dimensions. -/
theorem hasIntegral_gaussian :
    HasIntegral (fun r : Space => exp (-a * ‖r‖ ^ 2)) (√(π / a) ^ 3) := by
  have h := integral_exp_neg_sq_mul_norm_sq (sqrt_pos.2 ha)
  --> h : ∫ (x : Space), rexp (-√a ^ 2 * ‖x‖ ^ 2) = (√π / √a) ^ 3
  rw [sq_sqrt ha.le, ← sqrt_div pi_pos.le] at h
  --> h : ∫ (x : Space), rexp (-a * ‖x‖ ^ 2) = √(π / a) ^ 3
  exact ⟨.of_integral_ne_zero (h.trans_ne (by positivity)), h⟩

/-- A Gaussian is radial, and has moments of all orders. -/
theorem isRadialWeight_spectrum : IsRadialWeight (spectrum a) where
  radial h := by simp only [spectrum, h]
  integrable k := by
    --> ⊢ Integrable (fun q => spectrum a q * ‖q‖ ^ k) volume
    refine (integrable_fun_norm_addHaar (volume : Measure Space)
      (f := fun y => exp (-(4 * a)⁻¹ * y ^ 2) / √(4 * π * a) ^ 3 * y ^ k)).2 ?_
    --> ⊢ IntegrableOn (fun y => y ^ (Module.finrank ℝ Space - 1) • (rexp (-(4 * a)⁻¹ * y ^ 2) / √(4 * π * a) ^ 3 * y ^ k)) (Set.Ioi 0) volume
    refine ((integrableOn_rpow_mul_exp_neg_mul_sq (b := (4 * a)⁻¹) (s := (k + 2 : ℕ))
      (by positivity) (neg_one_lt_zero.trans (by positivity))).div_const (√(4 * π * a) ^ 3)).congr
      (.of_forall fun y => ?_)
    --> y : ℝ  ⊢ (fun x => x ^ ↑(k + 2) * rexp (-(4 * a)⁻¹ * x ^ 2) / √(4 * π * a) ^ 3) y = … y
    simp only [rpow_natCast, finrank_euclideanSpace_fin, smul_eq_mul]
    --> ⊢ y ^ (k + 2) * rexp (-(4 * a)⁻¹ * y ^ 2) / √(4 * π * a) ^ 3 = y ^ (3 - 1) * …
    ring

/-- The Fourier transform of a Gaussian. -/
theorem spectrum_cos (r : Space) :
    HasIntegral (fun q => spectrum a q * cos ⟪q, r⟫) (exp (-a * ‖r‖ ^ 2)) := by
  refine ⟨(isRadialWeight_spectrum ha).integrable_mul (by fun_prop) 1 0
    (by simp [abs_cos_le_one]), ?_⟩
  --> ⊢ ∫ (x : Space), spectrum a x * cos ⟪x, r⟫ = rexp (-a * ‖r‖ ^ 2)
  obtain ⟨b, hb, rfl⟩ : ∃ b > 0, a = (4 * b)⁻¹ := ⟨(4 * a)⁻¹, by positivity, by field⟩
  --> ⊢ ∫ (x : Space), spectrum (4 * b)⁻¹ x * cos ⟪x, r⟫ = rexp (-(4 * b)⁻¹ * ‖r‖ ^ 2)
  have h := (integral_re (GaussianFourier.integrable_cexp_neg_mul_sq_norm_add (b := b) hb .I r))
  --> h : ∫ (x : Space), RCLike.re (Complex.exp (-↑b * ↑‖x‖ ^ 2 + Complex.I * ↑⟪r, x⟫)) = RCLike.re (∫ (x : Space), Complex.exp (-↑b * ↑‖x‖ ^ 2 + Complex.I * ↑⟪r, x⟫))
  rw [GaussianFourier.integral_cexp_neg_mul_sq_norm_add hb, Complex.I_sq,
    show (π / b : ℂ) ^ (Module.finrank ℝ Space / 2 : ℂ) = ((π / b) ^ (3 / 2 : ℝ) : ℝ) by
      simp [Complex.ofReal_cpow (div_pos pi_pos hb).le],
    rpow_div_two_eq_sqrt _ (by positivity)] at h
  --> h : … = RCLike.re (↑(√(π / b) ^ 3) * Complex.exp (-1 * ↑‖r‖ ^ 2 / (4 * ↑b)))
  norm_cast at h
  --> h : ∫ (x : Space), RCLike.re (Complex.exp (↑(-b * ‖x‖ ^ 2) + Complex.I * ↑⟪r, x⟫)) = RCLike.re ↑(√(π / b) ^ 3 * rexp (↑(Int.negSucc 0) * ‖r‖ ^ 2 / (4 * b)))
  simp only [spectrum, div_mul_eq_mul_div, integral_div, show (4 * (4 * b)⁻¹)⁻¹ = b by field,
    show 4 * π * (4 * b)⁻¹ = π / b by field]
  --> ⊢ (∫ (a : Space), rexp (-b * ‖a‖ ^ 2) * cos ⟪a, r⟫) / √(π / b) ^ 3 = rexp (-(4 * b)⁻¹ * ‖r‖ ^ 2)
  rw [div_eq_iff (by positivity), mul_comm]
  --> ⊢ ∫ (a : Space), rexp (-b * ‖a‖ ^ 2) * cos ⟪a, r⟫ = √(π / b) ^ 3 * rexp (-(4 * b)⁻¹ * ‖r‖ ^ 2)
  simpa [Complex.exp_re, -Complex.ofReal_pow, -Complex.ofReal_div, real_inner_comm r,
    div_eq_inv_mul, hb.ne'] using h

/-- **Stein's identity**: against a Gaussian of variance `2 a`, a factor `⟪q, v⟫` acts as `2 a`
times the derivative along `v`. -/
theorem stein {g : Space → ℝ} {g' : Space → Space →L[ℝ] ℝ} {c : ℝ}
    (hg : ∀ q, HasFDerivAt g (g' q) q) (v : Space) (C : ℝ) (k : ℕ) (hC : ∀ q, |g q| ≤ C * ‖q‖ ^ k)
    (h : HasIntegral (fun q => spectrum a q * g' q v) c) :
    HasIntegral (fun q => spectrum a q * (⟪q, v⟫ * g q)) (2 * a * c) := by
  have hc : Continuous g := continuous_iff_continuousAt.2 fun q => (hg q).continuousAt
  have hw := isRadialWeight_spectrum ha
  --> hw : IsRadialWeight (spectrum a)
  have hi : Integrable fun q => spectrum a q * (⟪q, v⟫ * g q) :=
    hw.integrable_mul (by fun_prop) (‖v‖ * C) (k + 1) fun q => by
      --> q : Space  ⊢ |⟪q, v⟫ * g q| ≤ ‖v‖ * C * ‖q‖ ^ (k + 1)
      grw [abs_mul, abs_real_inner_le_norm, hC]
      --> ⊢ ‖q‖ * ‖v‖ * (C * ‖q‖ ^ k) ≤ ‖v‖ * C * ‖q‖ ^ (k + 1)
      exact le_of_eq (by ring)
  have hs (q) : HasFDerivAt (spectrum a) _ q :=
    (hasFDerivAt_gaussian (4 * a)⁻¹ q).mul_const (√(4 * π * a) ^ 3)⁻¹
  --> hs : ∀ (q : Space), HasFDerivAt (spectrum a) ((√(4 * π * a) ^ 3)⁻¹ • (-2 * (4 * a)⁻¹ * rexp (-(4 * a)⁻¹ * ‖q‖ ^ 2)) • (innerSL ℝ) q) q
  have hs' (q) :
      fderiv ℝ (spectrum a) q v * g q = -(2 * a)⁻¹ * (spectrum a q * (⟪q, v⟫ * g q)) := by
    simp only [(hs q).fderiv, smul_apply, innerSL_apply_apply, smul_eq_mul, spectrum]
    --> ⊢ (√(4 * π * a) ^ 3)⁻¹ * (-2 * (4 * a)⁻¹ * rexp (-(4 * a)⁻¹ * ‖q‖ ^ 2) * ⟪q, v⟫) * g q = -(2 * a)⁻¹ * (rexp (-(4 * a)⁻¹ * ‖q‖ ^ 2) / √(4 * π * a) ^ 3 * (⟪q, v⟫ * g q))
    ring
  have key := integral_mul_fderiv_eq_neg_fderiv_mul_of_integrable (v := v)
    (by simpa only [hs'] using hi.const_mul _) (by simpa only [(hg _).fderiv] using h.integrable)
    (hw.integrable_mul hc C k hC) (fun q _ => (hs q).differentiableAt)
    fun q _ => (hg q).differentiableAt
  --> key : ∫ (x : Space), spectrum a x * (fderiv ℝ g x) v ∂volume = -∫ (x : Space), (fderiv ℝ (spectrum a) x) v * g x ∂volume
  simp only [hs', (hg _).fderiv, h.eq, integral_const_mul] at key
  --> key : c = -(-(2 * a)⁻¹ * ∫ (a_1 : Space), spectrum a a_1 * (⟪a_1, v⟫ * g a_1) ∂volume)
  exact ⟨hi, by rw [key]; /-> ⊢ ∫ (x : Space), spectrum a x * (⟪x, v⟫ * g x) = 2 * a * -(-(2 * a)⁻¹ * ∫ (a_1 : Space), spectrum a a_1 * (⟪a_1, v⟫ * g a_1) ∂volume) -/ field⟩

/-- The Fourier transform of a Gaussian, differentiated twice along `v`. -/
theorem spectrum_inner_sq_cos (v r : Space) :
    HasIntegral (fun q => spectrum a q * (⟪q, v⟫ ^ 2 * cos ⟪q, r⟫))
      ((2 * a * ‖v‖ ^ 2 - 4 * a ^ 2 * ⟪r, v⟫ ^ 2) * exp (-a * ‖r‖ ^ 2)) := by
  have hd (r q : Space) : HasFDerivAt (⟪·, r⟫) (innerSL ℝ r) q := by
    simpa only [real_inner_comm r] using! (innerSL ℝ r).hasFDerivAt
  have hsin := stein ha (fun q => (hd r q).sin) v 1 0 (by simp [abs_sin_le_one])
    (((spectrum_cos ha r).const_mul ⟪r, v⟫).congr (by simp [field]) rfl)
  --> hsin : HasIntegral (fun q => spectrum a q * (⟪q, v⟫ * sin ⟪q, r⟫)) (2 * a * (⟪r, v⟫ * rexp (-a * ‖r‖ ^ 2)))
  exact (stein ha (fun q => (hd v q).fun_mul (hd r q).cos) v ‖v‖ 1
    (fun q => by grw [abs_mul, abs_cos_le_one, abs_real_inner_le_norm]; /-> q : Space  ⊢ ‖q‖ * ‖v‖ * 1 ≤ ‖v‖ * ‖q‖ ^ 1 -/ linarith)
    ((((spectrum_cos ha r).const_mul (‖v‖ ^ 2)).sub (hsin.const_mul ⟪r, v⟫)).congr
      (fun q => by simp; ring) rfl)).congr (fun q => by ring) (by ring)

/-- Minus the Laplacian of the Fourier transform of a Gaussian. -/
theorem spectrum_norm_sq_cos (r : Space) :
    HasIntegral (fun q => spectrum a q * (‖q‖ ^ 2 * cos ⟪q, r⟫))
      ((6 * a - 4 * a ^ 2 * ‖r‖ ^ 2) * exp (-a * ‖r‖ ^ 2)) := by
  refine (HasIntegral.total fun k : Fin 3 => spectrum_inner_sq_cos ha (.single k 1) r).congr
    (fun q => ?_) ?_
  --> q : Space
  --> ⊢ spectrum a q * (‖q‖ ^ 2 * cos ⟪q, r⟫) = ∑ i, spectrum a q * (⟪q, EuclideanSpace.single i 1⟫ ^ 2 * cos ⟪q, r⟫)
  all_goals
    simp [EuclideanSpace.inner_single_right, EuclideanSpace.real_norm_sq_eq, Fin.sum_univ_three]
    ring

/-- The even moments of a Gaussian: `6 a`, `60 a²`, `840 a³`, and so on. -/
theorem spectrum_norm_pow (n : ℕ) :
    HasIntegral (fun q => spectrum a q * ‖q‖ ^ (2 * n)) (∏ i ∈ .range n, (4 * i + 6) * a) := by
  have hw := isRadialWeight_spectrum ha
  --> hw : IsRadialWeight (spectrum a)
  induction n with
  --> ⊢ HasIntegral (fun q => spectrum a q * ‖q‖ ^ (2 * 0)) (∏ i ∈ Finset.range 0, (4 * ↑i + 6) * a)
  | zero => simpa using spectrum_cos ha 0
  | succ n ih =>
    --> ih : HasIntegral (fun q => spectrum a q * ‖q‖ ^ (2 * n)) (∏ i ∈ Finset.range n, (4 * ↑i + 6) * a)
    --> ⊢ HasIntegral (fun q => spectrum a q * ‖q‖ ^ (2 * (n + 1))) (∏ i ∈ Finset.range (n + 1), (4 * ↑i + 6) * a)
    obtain _ | n := n
    --> ih : HasIntegral (fun q => spectrum a q * ‖q‖ ^ (2 * 0)) (∏ i ∈ Finset.range 0, (4 * ↑i + 6) * a)
    --> ⊢ HasIntegral (fun q => spectrum a q * ‖q‖ ^ (2 * (0 + 1))) (∏ i ∈ Finset.range (0 + 1), (4 * ↑i + 6) * a)
    · simpa using spectrum_norm_sq_cos ha 0
    -- By isotropy, one factor `q²` may be replaced by `3 ⟪q, v⟫²`. Then Stein's identity lowers the
    -- degree.
    --> ih : HasIntegral (fun q => spectrum a q * ‖q‖ ^ (2 * (n + 1))) (∏ i ∈ Finset.range (n + 1), (4 * ↑i + 6) * a)
    --> ⊢ HasIntegral (fun q => spectrum a q * ‖q‖ ^ (2 * (n + 1 + 1))) (∏ i ∈ Finset.range (n + 1 + 1), (4 * ↑i + 6) * a)
    obtain ⟨v, hv⟩ := exists_norm_eq Space zero_le_one
    --> v : Space;  hv : ‖v‖ = 1
    have h (k) := (hw.mul_norm_pow (2 * k)).inner_sq v
    --> h : ∀ (k : ℕ), HasIntegral (fun q => spectrum a q * ‖q‖ ^ (2 * k) * ⟪q, v⟫ ^ 2) (‖v‖ ^ 2 / 3 * ∫ (q : Space), spectrum a q * ‖q‖ ^ (2 * k) * ‖q‖ ^ 2)
    simp only [mul_assoc, ← pow_add, ← Nat.mul_add_one, hv] at h
    --> h : ∀ (k : ℕ), HasIntegral (fun q => spectrum a q * (‖q‖ ^ (2 * k) * ⟪q, v⟫ ^ 2)) (1 ^ 2 / 3 * ∫ (q : Space), spectrum a q * ‖q‖ ^ (2 * (k + 1)))
    have key := stein ha (fun q =>
        (innerSL ℝ v).hasFDerivAt.fun_mul ((hasStrictFDerivAt_norm_sq q).hasFDerivAt.pow (n + 1)))
      v 1 (2 * n + 3) (fun q => by
        --> q : Space  ⊢ |((innerSL ℝ) v) q * (‖q‖ ^ 2) ^ (n + 1)| ≤ 1 * ‖q‖ ^ (2 * n + 3)
        grw [abs_mul, innerSL_apply_apply, abs_real_inner_le_norm, hv, abs_pow, abs_sq]
        --> ⊢ 1 * ‖q‖ * (‖q‖ ^ 2) ^ (n + 1) ≤ 1 * ‖q‖ ^ (2 * n + 3)
        exact le_of_eq (by ring))
      ((ih.add ((h n).const_mul (2 * (n + 1)))).congr
        (fun q => by simp [hv, real_inner_comm v]; ring) rfl)
    --> key : HasIntegral (fun q => spectrum a q * (⟪q, v⟫ * (((innerSL ℝ) v) q * (‖q‖ ^ 2) ^ (n + 1)))) (2 * a * (∏ i ∈ Finset.range (n + 1), (4 * ↑i + 6) * a + 2 * (↑n + 1) * (1 ^ 2 / 3 * ∫ (q : Space), spectrum a q * ‖q‖ ^ (2 * (n + 1)))))
    have key := (h (n + 1)).eq.symm.trans
      (key.congr (fun q => by rw [innerSL_apply_apply, real_inner_comm]; ring) rfl).eq
    --> key : 1 ^ 2 / 3 * ∫ (q : Space), spectrum a q * ‖q‖ ^ (2 * (n + 1 + 1)) = 2 * a * …
    rw [ih.eq] at key
    --> key : … = 2 * a * (… + 2 * (↑n + 1) * (1 ^ 2 / 3 * ∏ i ∈ Finset.range (n + 1), (4 * ↑i + 6) * a))
    exact ⟨hw.integrable _, by rw [Finset.prod_range_succ]; push_cast; /-> ⊢ ∫ (x : Space), spectrum a x * ‖x‖ ^ (2 * (n + 1 + 1)) = (∏ x ∈ Finset.range (n + 1), (4 * ↑x + 6) * a) * ((4 * (↑n + 1) + 6) * a) -/ linarith⟩

end Jellium.SumRule

end

end Jellium.Lower.SumRule.Radial

section Jellium.Lower.SumRule.Step

/-!
# One step of the flow, for finitely many electrons

Integrate the inequality `f₀ m₀ - f₁ m₁ + f₃ m₃ ≥ 0` between the moments over all wave vectors.
The result says that a certain operator `A` has a nonnegative mean in the ground state of `H`. So
the ground-state energy of `H` is at least that of `H - A` (`EnergyGE.step`). The point is that `A`
is again a multiple of the kinetic energy plus a pair potential, so that the step can be repeated.

Our Hamiltonians are `κ T + V`, where `T` is the kinetic energy. The zeroth moment uses up some of
the potential, and the third uses up some of both `κ` and the potential. The first is a constant,
which is what we gain.
-/

open MeasureTheory Filter Topology Real
open scoped RealInnerProductSpace Shortcuts

noncomputable section

namespace Jellium.SumRule

open TestFn

variable {N up : ℕ}

/-- The cubic `f₀ - f₁ ω + f₃ ω³` is nonnegative for `ω ≥ 0`. -/
structure IsCubic (f₀ f₁ f₃ : ℝ) : Prop where
  pos₀ : 0 < f₀
  pos₃ : 0 < f₃
  le : ∀ ω ≥ 0, f₁ * ω ≤ f₀ + f₃ * ω ^ 3

/-- Radial weights for the three moments, which form a nonnegative cubic at every wave vector. -/
structure AreWeights (κ : ℝ) (f₀ f₁ f₃ : Space → ℝ) : Prop where
  radial₀ : IsRadialWeight f₀
  radial₁ : IsRadialWeight f₁
  radial₃ : IsRadialWeight f₃
  cubic q : IsCubic (f₀ q) (f₁ q) (κ * f₃ q)

/-- The ground-state energy of `κ T + V` is at least `b`. -/
def EnergyGE (up : ℕ) (κ : ℝ) (V : Config N → ℝ) (b : ℝ) : Prop :=
  ∀ ψ : TestFn (Config N), IsState N up ψ → b ≤ κ * kinetic ψ + ∫ x, V x * ψ x ^ 2

theorem TestFn.integrable_mul_sq (ψ : TestFn (Config N)) {V : Config N → ℝ}
    (hV : LocallyIntegrable V) : Integrable fun x => V x * ψ x ^ 2 :=
  hV.integrable_smul_right_of_hasCompactSupport (g := (ψ · ^ 2)) (by fun_prop)
    (ψ.hasCompactSupport.comp_left (g := (· ^ 2)) (by simp))

/-- If the potential rises everywhere by at least `b - a`, then so does a lower bound on the
energy. -/
theorem EnergyGE.mono {κ a b : ℝ} {V W : Config N → ℝ} (h : EnergyGE up κ V a)
    (hV : LocallyIntegrable V) (hW : LocallyIntegrable W) (hle : ∀ x, V x + (b - a) ≤ W x) :
    EnergyGE up κ W b := fun ψ hψ => by
  --> ⊢ b ≤ κ * kinetic ⇑ψ + ∫ (x : Config N), W x * ψ x ^ 2
  have hc := ψ.integrable_sq.const_mul (b - a)
  --> hc : Integrable (fun x => (b - a) * ψ x ^ 2) volume
  have key := integral_mono ((ψ.integrable_mul_sq hV).fun_add hc) (ψ.integrable_mul_sq hW)
    fun x => by linear_combination ψ x ^ 2 * hle x
  --> key : ∫ (x : Config N), V x * ψ x ^ 2 + (b - a) * ψ x ^ 2 ≤ ∫ (x : Config N), W x * ψ x ^ 2
  rw [integral_add (ψ.integrable_mul_sq hV) hc, integral_const_mul, hψ.2.2.2] at key
  --> key : (∫ (a : Config N), V a * ψ a ^ 2) + (b - a) * 1 ≤ ∫ (x : Config N), W x * ψ x ^ 2
  linarith [h ψ hψ]

section Integrals

variable {w : Space → ℝ} {F : Space → Config N → ℝ} {C : ℝ} {k : ℕ}

/-! ### Integrating over the wave vectors -/

/-- A weak form of Fatou's lemma. -/
theorem eventually_neg_le_integral {g : ℕ → Space → ℝ} (hg : ∀ n, Integrable (g n))
    (hw : Integrable w) (hle : ∀ n q, w q ≤ g n q) (h : ∀ q, ∀ ε > 0, ∀ᶠ n in atTop, -ε ≤ g n q)
    {ε : ℝ} (hε : 0 < ε) : ∀ᶠ n in atTop, -ε ≤ ∫ q, g n q := by
  have hi (n) : Integrable fun q => min (g n q) 0 := (hg n).inf (integrable_zero ..)
  have key := tendsto_integral_of_dominated_convergence (f := fun _ => 0) _ (fun n => (hi n).1)
    hw.abs (fun n => .of_forall fun q => by grind [norm_eq_abs]) <| .of_forall fun q =>
      tendsto_order.2 ⟨fun a ha => (h q (-a / 2) (by linarith)).mono fun n hn => by grind,
        fun a ha => .of_forall fun n => min_lt_of_right_lt ha⟩
  --> key : Tendsto (fun n => ∫ (a : Space), min (g n a) 0) atTop (𝓝 (∫ (a : Space), 0))
  filter_upwards [key.eventually_const_le (u := -ε) (by simpa)] with n hn
  --> n : ℕ;  hn : -ε ≤ ∫ (a : Space), min (g n a) 0
  exact hn.trans (integral_mono (hi n) (hg n) fun q => min_le_left ..)

/-- An integral over wave vectors commutes with the mean in a state. -/
theorem IsRadialWeight.mean (hw : IsRadialWeight w) (hF : Measurable ↿F)
    (hC : ∀ q x, |F q x| ≤ C * ‖q‖ ^ k) (ψ : TestFn (Config N)) :
    (Integrable fun x => (∫ q, w q * F q x) * ψ x ^ 2) ∧
    HasIntegral (fun q => w q * ∫ x, F q x * ψ x ^ 2) (∫ x, (∫ q, w q * F q x) * ψ x ^ 2) := by
  have hi : Integrable (fun p : Space × Config N => w p.1 * F p.1 p.2 * ψ p.2 ^ 2)
      (volume.prod volume) :=
    (((hw.integrable k).norm.const_mul C).mul_prod ψ.integrable_sq).mono'
      ((hw.aestronglyMeasurable.comp_fst.mul hF.aestronglyMeasurable).mul
        ψ.integrable_sq.1.comp_snd) <| .of_forall fun p => by
          --> p : Space × Config N  ⊢ ‖w p.1 * F p.1 p.2 * ψ p.2 ^ 2‖ ≤ C * ‖w p.1 * ‖p.1‖ ^ k‖ * ψ p.2 ^ 2
          grw [norm_mul, norm_mul, norm_eq_abs (F _ _), hC]
          --> ⊢ ‖w p.1‖ * (C * ‖p.1‖ ^ k) * ‖ψ p.2 ^ 2‖ ≤ C * ‖w p.1 * ‖p.1‖ ^ k‖ * ψ p.2 ^ 2
          simp [mul_left_comm]
  simp only [← integral_mul_const, ← integral_const_mul, ← mul_assoc]
  --> ⊢ Integrable (fun x => ∫ (a : Space), w a * F a x * ψ x ^ 2) volume ∧ HasIntegral (fun q => ∫ (a : Config N), w q * F q a * ψ a ^ 2) (∫ (x : Config N) (a : Space), w a * F a x * ψ x ^ 2)
  exact ⟨hi.integral_prod_right, hi.integral_prod_left, integral_integral_swap hi⟩

/-- Averaged over directions, the Doppler term is the kinetic energy. -/
theorem IsRadialWeight.doppler (hw : IsRadialWeight w) (ψ : TestFn (Config N)) :
    HasIntegral (fun q => w q * ‖q‖ ^ 2 * ∑ i, ‖∂[Pi.single i q] ψ‖ ^ 2)
      (2 / 3 * kinetic ψ * ∫ q, w q * ‖q‖ ^ 4) := by
  refine (HasIntegral.total fun i : Fin N =>
    (hw.mul_norm_pow 2).norm_sum_sq fun k => ∂[axis (i, k)] ψ).congr
    (fun q => by simp only [deriv_single, Finset.mul_sum]) ?_
  --> ⊢ 2 / 3 * kinetic ⇑ψ * ∫ (q : Space), w q * ‖q‖ ^ 4 = ∑ i, (∑ k, ‖(TestFn.deriv (axis (i, k))) ψ‖ ^ 2) / 3 * ∫ (q : Space), w q * ‖q‖ ^ 2 * ‖q‖ ^ 2
  simp only [kinetic_eq_sum, Fintype.sum_prod_type, ← Finset.sum_mul, ← Finset.sum_div, mul_assoc,
    ← pow_add]
  --> ⊢ 2 / 3 * ((∑ x, ∑ y, ‖(TestFn.deriv (axis (x, y))) ψ‖ ^ 2) / 2 * ∫ (q : Space), w q * ‖q‖ ^ 4) = (∑ i, ∑ k, …) / 3 * ∫ (q : Space), w q * ‖q‖ ^ (2 + 2)
  ring

theorem abs_norm_netCharge_sq_le (ρ : ℝ) (Λ : Set Space) (q : Space) (x : Config N) :
    |‖netCharge ρ Λ x q‖ ^ 2| ≤ (N + ‖ρ‖ * volume.real Λ) ^ 2 * ‖q‖ ^ 0 := by
  grw [abs_sq, norm_netCharge_le, pow_zero, mul_one]

theorem stiffness_apply (q : Space) (x : Config N) (V : Smooth (Config N)) :
    stiffness q x V = (∑ i, ∑ j, cos ⟪q, x i - x j⟫ *
      Smooth.deriv (Pi.single i q) (Smooth.deriv (Pi.single j q) V) x) / 2 := rfl

theorem continuous_stiffness (V : Smooth (Config N)) : Continuous ↿(stiffness · · V) :=
  have h (i : Fin N) := (continuous_single (A := fun _ => Space) i).fst' (Y := Config N)
  .div_const (continuous_finsetSum _ fun i _ => continuous_finsetSum _ fun j _ =>
    .fun_mul (by fun_prop) (V.continuous_deriv_deriv (h i) (h j) continuous_snd)) 2

theorem exists_abs_stiffness_le (V : Smooth (Config N)) :
    ∃ C, ∀ q x, |stiffness q x V| ≤ C * ‖q‖ ^ 2 := by
  obtain ⟨C, hC⟩ := V.exists_abs_deriv_deriv_le
  --> C : ℝ;  hC : ∀ (v w x : Config N), |((Smooth.deriv v) ((Smooth.deriv w) V)) x| ≤ C * (‖v‖ * ‖w‖)
  refine ⟨N * N * C / 2, fun q x => ?_⟩
  --> q : Space;  x : Config N  ⊢ |(stiffness q x) V| ≤ ↑N * ↑N * C / 2 * ‖q‖ ^ 2
  grw [stiffness_apply, abs_div, ← norm_eq_abs,
    norm_sum_le_of_le _ fun i _ =>
      norm_sum_le_of_le _ fun j _ => norm_mul_le_of_le (a₁ := cos _) (abs_cos_le_one _) (hC ..)]
  --> ⊢ (∑ b, ∑ b_1, 1 * (C * (‖Pi.single b q‖ * ‖Pi.single b_1 q‖))) / |2| ≤ ↑N * ↑N * C / 2 * ‖q‖ ^ 2
  simp [Pi.norm_single, field]

end Integrals

section Step

variable {V : Smooth (Config N)} {ψ : ℕ → TestFn (Config N)} {κ κ' ε b : ℝ} (ρ : ℝ) (Λ : Set Space)

/-! ### The step -/

/-- The sum rule for any nonnegative cubic. In this form it is linear in the weights, so we can
integrate it over the wave vectors. -/
theorem IsGroundSeq.cubic (h : IsGroundSeq up V ψ) {f₀ f₁ f₃ : ℝ} (hf : IsCubic f₀ f₁ f₃)
    (q : Space) (hε : 0 < ε) :
    ∀ᶠ n in atTop, f₁ * (N * ‖q‖ ^ 2 / 2) ≤
      f₀ * (∫ x, ‖netCharge ρ Λ x q‖ ^ 2 * ψ n x ^ 2) + f₃ * thirdMoment q V (ψ n) + ε := by
  obtain ⟨pos₀, pos₃, hf⟩ := hf
  -- The extreme cubics have a double root, at some `ω = 1 / t`.
  --> pos₀ : 0 < f₀;  pos₃ : 0 < f₃;  hf : ∀ ω ≥ 0, f₁ * ω ≤ f₀ + f₃ * ω ^ 3
  obtain ⟨t, ht, rfl⟩ : ∃ t > 0, f₃ = f₀ * t ^ 3 / 2 := ⟨(2 * f₃ / f₀) ^ ((3 : ℕ) : ℝ)⁻¹,
    by positivity, by rw [rpow_inv_natCast_pow (by positivity) three_ne_zero]; /-> ⊢ f₃ = f₀ * (2 * f₃ / f₀) / 2 -/ field⟩
  --> ⊢ ∀ᶠ (n : ℕ) in atTop, f₁ * (↑N * ‖q‖ ^ 2 / 2) ≤ … + f₀ * t ^ 3 / 2 * thirdMoment q V (ψ n) + ε
  have extreme : f₁ ≤ f₀ * (3 * t / 2) :=
    le_of_mul_le_mul_right ((hf t⁻¹ (by positivity)).trans_eq (by field)) (inv_pos.2 ht)
  filter_upwards [h.sum_rule q (ρ * ∫ y in Λ, fourierWave q y) ht.le (div_pos hε pos₀)] with n rule
  --> n : ℕ
  --> rule : 3 * t / 2 * (↑N * ‖q‖ ^ 2 / 2) ≤ (∫ (x : Config N), ‖∑ i, Complex.exp (↑(-⟪q, x i⟫) * Complex.I) - ↑ρ * ∫ (y : Space) in Λ, fourierWave q y‖ ^ 2 * (ψ n) x ^ 2) + t ^ 3 / 2 * thirdMoment q V (ψ n) + ε / f₀
  grw [extreme, mul_assoc, rule, mul_add, mul_div_cancel₀ _ pos₀.ne']
  --> ⊢ f₀ * ((∫ (x : Config N), ‖∑ i, Complex.exp (↑(-⟪q, x i⟫) * Complex.I) - ↑ρ * ∫ (y : Space) in Λ, fourierWave q y‖ ^ 2 * (ψ n) x ^ 2) + t ^ 3 / 2 * thirdMoment q V (ψ n)) + ε ≤ …
  simp only [netCharge, fourierWave]
  --> ⊢ f₀ * ((∫ (x : Config N), ‖… - ↑ρ * ∫ (y : Space) in Λ, Complex.exp (↑(-⟪q, y⟫) * Complex.I)‖ ^ 2 * (ψ n) x ^ 2) + t ^ 3 / 2 * thirdMoment q V (ψ n)) + ε ≤ (f₀ * ∫ (x : Fin N → Space), ‖∑ i, Complex.exp (↑(-⟪q, x i⟫) * Complex.I) - ↑ρ * ∫ (y : Space) in Λ, Complex.exp (↑(-⟪q, y⟫) * Complex.I)‖ ^ 2 * (ψ n) x ^ 2) + … + ε
  linarith

variable {f₀ f₁ f₃ : Space → ℝ}

/-- The inequality between the moments, integrated over all wave vectors. -/
theorem IsGroundSeq.integrated (h : IsGroundSeq up V ψ) (hf : AreWeights κ f₀ f₁ f₃) (hε : 0 < ε) :
    ∀ᶠ n in atTop, N / 2 * ∫ q, f₁ q * ‖q‖ ^ 2 ≤
      (∫ x, (∫ q, f₀ q * ‖netCharge ρ Λ x q‖ ^ 2) * ψ n x ^ 2) +
        κ * (N / 8 * (∫ q, f₃ q * ‖q‖ ^ 6) + kinetic (ψ n) * (∫ q, f₃ q * ‖q‖ ^ 4) +
          ∫ x, (∫ q, f₃ q * stiffness q x V) * ψ n x ^ 2) + ε := by
  obtain ⟨C, stiff⟩ := exists_abs_stiffness_le V
  -- Each of the three moments has an integral over the wave vectors.
  --> C : ℝ;  stiff : ∀ (q : Space) (x : Config N), |(stiffness q x) V| ≤ C * ‖q‖ ^ 2
  have zeroth (n) := (hf.radial₀.mean (by fun_prop) (abs_norm_netCharge_sq_le ρ Λ) (ψ n)).2
  --> zeroth : ∀ (n : ℕ), HasIntegral (fun q => f₀ q * ∫ (x : Config N), ‖netCharge ρ Λ x q‖ ^ 2 * (ψ n) x ^ 2) (∫ (x : Config N), (∫ (q : Space), f₀ q * ‖netCharge ρ Λ x q‖ ^ 2) * (ψ n) x ^ 2)
  have first := (HasIntegral.of_integrable (hf.radial₁.integrable 2)).const_mul (N / 2)
  --> first : HasIntegral (fun x => ↑N / 2 * (f₁ x * ‖x‖ ^ 2)) (↑N / 2 * ∫ (x : Space), f₁ x * ‖x‖ ^ 2)
  have third (n) := ((((HasIntegral.of_integrable (hf.radial₃.integrable 6)).const_mul (N / 8)).add
    ((hf.radial₃.doppler (ψ n)).const_mul (3 / 2))).add
    (hf.radial₃.mean (continuous_stiffness V).measurable stiff (ψ n)).2).congr
    (g := fun q => f₃ q * thirdMoment q V (ψ n)) (fun q => by rw [thirdMoment]; ring) rfl
  --> third : ∀ (n : ℕ), HasIntegral (fun q => f₃ q * thirdMoment q V (ψ n)) ((↑N / 8 * ∫ (x : Space), f₃ x * ‖x‖ ^ 6) + 3 / 2 * (2 / 3 * kinetic ⇑(ψ n) * ∫ (q : Space), f₃ q * ‖q‖ ^ 4) + ∫ (x : Config N), (∫ (q : Space), f₃ q * (stiffness q x) V) * (ψ n) x ^ 2)
  have total (n) := ((zeroth n).add ((third n).const_mul κ)).sub first
  refine (eventually_neg_le_integral (fun n => (total n).integrable)
    (((hf.radial₃.integrable 2).const_mul (-κ * C)).sub' first.integrable) (fun n q => ?_)
    (fun q ε hε => (h.cubic ρ Λ (hf.cubic q) q hε).mono fun n hn => by linarith) hε).mono
    fun n hn => by linarith [(total n).eq]
  -- For Fatou's lemma, the third moment must be bounded below.
  --> n : ℕ;  q : Space
  --> ⊢ -κ * C * (f₃ q * ‖q‖ ^ 2) - ↑N / 2 * (f₁ q * ‖q‖ ^ 2) ≤ (f₀ q * ∫ (x : Config N), ‖netCharge ρ Λ x q‖ ^ 2 * (ψ n) x ^ 2) + κ * (f₃ q * thirdMoment q V (ψ n)) - ↑N / 2 * (f₁ q * ‖q‖ ^ 2)
  have mean := norm_integral_le_of_norm_le (f := fun x => stiffness q x V * ψ n x ^ 2)
      ((ψ n).integrable_sq.const_mul (C * ‖q‖ ^ 2)) <|
    .of_forall fun x => by grw [norm_eq_abs, abs_mul, abs_sq, stiff]
  --> mean : ‖∫ (x : Config N), (stiffness q x) V * (ψ n) x ^ 2‖ ≤ ∫ (x : Config N), C * ‖q‖ ^ 2 * (ψ n) x ^ 2
  rw [integral_const_mul, (h.isState n).2.2.2, mul_one] at mean
  --> mean : ‖∫ (x : Config N), (stiffness q x) V * (ψ n) x ^ 2‖ ≤ C * ‖q‖ ^ 2
  have below : -(C * ‖q‖ ^ 2) ≤ thirdMoment q V (ψ n) :=
    le_add_of_nonneg_of_le (by positivity) (neg_le_of_abs_le mean)
  linarith [mul_le_mul_of_nonneg_left below (hf.cubic q).pos₃.le,
    mul_nonneg (hf.cubic q).pos₀.le
      (show 0 ≤ ∫ x, ‖netCharge ρ Λ x q‖ ^ 2 * ψ n x ^ 2 by positivity)]

/-- **One step.** Subtracting the integrated inequality from `κ T + V` can only lower the
ground-state energy. The last two hypotheses say that at least `κ' T + W` is left, for which we know
the bound `b`. -/
theorem EnergyGE.step {W : Config N → ℝ} (h : EnergyGE up κ' W b) (hW : LocallyIntegrable W)
    (hV : IsSymmetric V) (hκ : 0 < κ) (hf : AreWeights κ f₀ f₁ f₃)
    (hkin : κ' ≤ κ * (1 - (∫ q, f₃ q * ‖q‖ ^ 4) / 2))
    (hpot : ∀ x, 2 * W x + (∫ q, f₀ q * ‖netCharge ρ Λ x q‖ ^ 2) + ∫ q, f₃ q * stiffness q x V ≤
      2 * V x) :
    EnergyGE up κ V (b + N * ((∫ q, f₁ q * ‖q‖ ^ 2) / 4 - κ * (∫ q, f₃ q * ‖q‖ ^ 6) / 16)) := by
  intro χ hχ
  --> χ : TestFn (Config N);  hχ : IsState N up ⇑χ
  --> ⊢ b + … ≤ κ * kinetic ⇑χ + ∫ (x : Config N), V x * χ x ^ 2
  obtain ⟨V, rfl⟩ : ∃ V', V = κ • V' := ⟨κ⁻¹ • V, (smul_inv_smul₀ hκ.ne' V).symm⟩
  -- Take states that nearly have the least energy `E`, and so nearly obey the sum rule.
  --> ⊢ … ≤ κ * kinetic ⇑χ + ∫ (x : Config N), (κ • V) x * χ x ^ 2
  obtain ⟨E, least, ψ, ground⟩ :=
    exists_isGroundSeq (V := V) (fun σ x => mul_left_cancel₀ hκ.ne' (hV σ x)) hχ
  --> E : ℝ;  least : E ≤ energy ⇑V ⇑χ;  ψ : ℕ → TestFn (Config N);  ground : IsGroundSeq up (V - E • 1) ψ
  have low := ground.tendsto_inner ground.bdd
  --> low : Tendsto (fun n => ⟪ψ n, (hamiltonian (V - E • 1)) (ψ n)⟫) atTop (𝓝 0)
  simp only [← energy_eq_inner, energy_sub_const, ground.norm_eq, one_pow, mul_one,
    tendsto_sub_nhds_zero_iff] at low
  --> low : Tendsto (fun x => energy ⇑V ⇑(ψ x)) atTop (𝓝 E)
  simp only [map_smul, smul_apply, smul_eq_mul, mul_left_comm _ κ, mul_assoc κ,
    integral_const_mul] at hpot ⊢
  -- They are also trial states for `κ' T + W`.
  --> hpot : ∀ (x : Config N), … + κ * ∫ (a : Space), f₃ a * (stiffness a x) V ≤ κ * (2 * V x)
  --> ⊢ … ≤ κ * kinetic ⇑χ + κ * ∫ (a : Config N), V a * χ a ^ 2
  refine (le_energy_of_rule (H := fun φ : TestFn _ => κ * energy V φ)
    (H' := fun φ => κ' * kinetic φ + (∫ x, W x * φ x ^ 2) + _) (low.const_mul κ) (fun ε hε => ?_)
    fun n => add_le_add (h _ (ground.isState n)) le_rfl).trans
    ((mul_le_mul_of_nonneg_left least hκ.le).trans_eq (mul_add ..))
  --> ε : ℝ;  hε : ε > 0
  --> ⊢ ∀ᶠ (n : ℕ) in atTop, (κ' * kinetic ⇑(ψ n) + ∫ (x : Config N), W x * (ψ n) x ^ 2) + … ≤ κ * energy ⇑V ⇑(ψ n) + ε
  filter_upwards [ground.integrated ρ Λ hf hε] with n rule
  --> n : ℕ
  --> rule : ↑N / 2 * ∫ (q : Space), f₁ q * ‖q‖ ^ 2 ≤ (∫ (x : Fin N → Space), (∫ (q : Space), f₀ q * ‖netCharge ρ Λ x q‖ ^ 2) * (ψ n) x ^ 2) + κ * (((↑N / 8 * ∫ (q : Space), f₃ q * ‖q‖ ^ 6) + kinetic ⇑(ψ n) * ∫ (q : Space), f₃ q * ‖q‖ ^ 4) + ∫ (x : Config N), (∫ (q : Space), f₃ q * (stiffness q x) (V - E • 1)) * (ψ n) x ^ 2) + ε
  have constant (q) (x : Config N) : stiffness q x 1 = 0 := by simp [stiffness_apply]
  simp only [map_sub, map_smul, constant, smul_zero, sub_zero] at rule
  -- In each of them, we average the inequality between the potentials.
  --> rule : … ≤ … + κ * (… + ∫ (x : Config N), (∫ (q : Space), f₃ q * (stiffness q x) V) * (ψ n) x ^ 2) + ε
  have new := ((ψ n).integrable_mul_sq hW).const_mul 2
  --> new : Integrable (fun x => 2 * (W x * (ψ n) x ^ 2)) volume
  have charge := (hf.radial₀.mean (by fun_prop) (abs_norm_netCharge_sq_le ρ Λ) (ψ n)).1
  --> charge : Integrable (fun x => (∫ (q : Space), f₀ q * ‖netCharge ρ Λ x q‖ ^ 2) * (ψ n) x ^ 2) volume
  have stiff := (hf.radial₃.mean (continuous_stiffness V).measurable
    (exists_abs_stiffness_le V).choose_spec (ψ n)).1.const_mul κ
  --> stiff : Integrable (fun x => κ * ((∫ (q : Space), f₃ q * (stiffness q x) V) * (ψ n) x ^ 2)) volume
  have mean := integral_mono ((new.fun_add charge).fun_add stiff)
    (((ψ n).integrable_mul_sq V.continuous.locallyIntegrable).const_mul (2 * κ))
    fun x => by linear_combination ψ n x ^ 2 * hpot x
  --> mean : ∫ (x : Config N), 2 * (W x * (ψ n) x ^ 2) + (∫ (q : Space), f₀ q * ‖netCharge ρ Λ x q‖ ^ 2) * (ψ n) x ^ 2 + κ * ((∫ (q : Space), f₃ q * (stiffness q x) V) * (ψ n) x ^ 2) ≤ ∫ (x : Config N), 2 * κ * (V x * (ψ n) x ^ 2)
  rw [integral_add (new.fun_add charge) stiff, integral_add new charge] at mean
  --> mean : ((∫ (a : Config N), 2 * (W a * (ψ n) a ^ 2)) + ∫ (a : Config N), (∫ (q : Space), f₀ q * ‖netCharge ρ Λ a q‖ ^ 2) * (ψ n) a ^ 2) + ∫ (a : Config N), κ * ((∫ (q : Space), f₃ q * (stiffness q a) V) * (ψ n) a ^ 2) ≤ …
  simp only [integral_const_mul, energy] at mean ⊢
  --> mean : ((2 * ∫ (a : Config N), W a * (ψ n) a ^ 2) + …) + κ * ∫ (a : Config N), … * (ψ n) a ^ 2 ≤ 2 * κ * ∫ (a : Config N), V a * (ψ n) a ^ 2
  --> ⊢ … ≤ κ * (kinetic ⇑(ψ n) + ∫ (x : Fin N → Space), V x * (ψ n) x ^ 2) + ε
  have : 0 ≤ kinetic (ψ n) := zero_le_kinetic _
  linear_combination kinetic (ψ n) * hkin + rule / 2 + mean / 2 + hε / 2

end Step

section PairPotential

variable (u U : Smooth Space) (x : Config N)

/-! ### The third moment of a pair potential -/

/-- The energy of particles with the pair potential `u`, in the external potential `U`. -/
def potentialOf : Smooth (Config N) :=
  ∑ i, ∑ j ∈ .Iio i, u.comp (.proj i - .proj j) + ∑ i, U.comp (.proj i)

theorem potentialOf_apply : potentialOf u U x = pairSum u x + ∑ i, U (x i) := by
  simp [potentialOf, pairSum]

/-- An even pair potential treats all particles alike. -/
theorem isSymmetric_potentialOf (hu : Function.Even u) :
    IsSymmetric (potentialOf (N := N) u U) := by
  intro σ x
  --> σ : Equiv.Perm (Fin N);  x : Fin N → Space  ⊢ (potentialOf u U) (x ∘ ⇑σ) = (potentialOf u U) x
  have h := sum_sum_eq_pairSum (N := N) (u := u) fun y z => by rw [← hu, neg_sub]
  --> h : ∀ (x : Fin N → Space), ∑ i, ∑ j, u (x i - x j) = 2 * pairSum (⇑u) x + ↑N * u 0
  have hσ := (σ.prodCongr σ).sum_comp fun p => u (x p.1 - x p.2)
  --> hσ : ∑ i, u (x ((Equiv.prodCongr σ σ) i).1 - x ((Equiv.prodCongr σ σ) i).2) = ∑ i, u (x i.1 - x i.2)
  rw [Fintype.sum_prod_type, Fintype.sum_prod_type] at hσ
  --> hσ : ∑ x_1, ∑ y, u (x ((Equiv.prodCongr σ σ) (x_1, y)).1 - x ((Equiv.prodCongr σ σ) (x_1, y)).2) = ∑ x_1, ∑ y, u (x (x_1, y).1 - x (x_1, y).2)
  simp only [potentialOf_apply, Function.comp_apply, Equiv.sum_comp σ fun i => U (x i)]
  --> ⊢ pairSum (⇑u) (x ∘ ⇑σ) + ∑ i, U (x i) = pairSum (⇑u) x + ∑ i, U (x i)
  linarith [(h (x ∘ σ)).symm.trans (hσ.trans (h x))]

/-- Particles that a wave displaces together feel no restoring force. -/
theorem stiffness_potentialOf (q : Space) :
    stiffness q x (potentialOf u U) =
      pairSum (fun r => (1 - cos ⟪q, r⟫) * Smooth.deriv q (Smooth.deriv q u) r) x +
        ∑ i, Smooth.deriv q (Smooth.deriv q U) (x i) / 2 := by
  have h (i j : Fin N) : (Pi.single i q : Config N) j = (if j = i then 1 else 0 : ℝ) • q := by
    simp [Pi.single_apply]
  simp only [potentialOf, map_add, map_sum, pairSum]
  --> ⊢ ∑ x_1, ∑ x_2 < x_1, (stiffness q x) (u.comp (ContinuousLinearMap.proj x_1 - ContinuousLinearMap.proj x_2)) + ∑ x_1, (stiffness q x) (U.comp (ContinuousLinearMap.proj x_1)) = ∑ x_1, ∑ x_2 < x_1, (1 - cos ⟪q, x x_1 - x x_2⟫) * … (x x_1 - x x_2) + …
  simp only [stiffness_apply, Smooth.deriv_comp, Smooth.comp_apply, sub_apply,
    ContinuousLinearMap.proj_apply]
  --> ⊢ ∑ x_1, ∑ x_2 < x_1, (∑ x_3, ∑ x_4, cos ⟪q, x x_3 - x x_4⟫ * ((Smooth.deriv (Pi.single x_3 q x_1 - Pi.single x_3 q x_2)) ((Smooth.deriv (Pi.single x_4 q x_1 - Pi.single x_4 q x_2)) u)) (x x_1 - x x_2)) / 2 + ∑ x_1, (∑ x_2, ∑ x_3, cos ⟪q, x x_2 - x x_3⟫ * ((Smooth.deriv (Pi.single x_2 q x_1)) ((Smooth.deriv (Pi.single x_3 q x_1)) U)) (x x_1)) / 2 = …
  simp only [h, ← sub_smul, map_smul, LinearMap.smul_apply, smul_apply, smul_eq_mul]
  refine congrArg₂ _ (Finset.sum_congr rfl fun i _ => Finset.sum_congr rfl fun j _ => ?_) (by simp)
  --> i : Fin N;  x✝¹ : i ∈ Finset.univ;  j : Fin N;  x✝ : j ∈ Finset.Iio i
  --> ⊢ (∑ x_1, ∑ x_2, cos ⟪q, x x_1 - x x_2⟫ * (((if i = x_2 then 1 else 0) - if j = x_2 then 1 else 0) * (((if i = x_1 then 1 else 0) - if j = x_1 then 1 else 0) * … (x i - x j)))) / 2 = (1 - cos ⟪q, x i - x j⟫) * ((Smooth.deriv q) ((Smooth.deriv q) u)) (x i - x j)
  simp [sub_mul, mul_sub, ← neg_sub (x i) (x j), -neg_sub]
  --> ⊢ (… - cos ⟪q, x i - x j⟫ * … - (cos ⟪q, x i - x j⟫ * ((Smooth.deriv q) ((Smooth.deriv q) u)) (x i - x j) - ((Smooth.deriv q) ((Smooth.deriv q) u)) (x i - x j))) / 2 = ((Smooth.deriv q) ((Smooth.deriv q) u)) (x i - x j) - cos ⟪q, x i - x j⟫ * ((Smooth.deriv q) ((Smooth.deriv q) u)) (x i - x j)
  ring

/-- The pair potential that the third moment contributes, for the weight `f`. -/
def curvature (f : Space → ℝ) (r : Space) : ℝ :=
  (∫ q, f q * ((1 - cos ⟪q, r⟫) * Smooth.deriv q (Smooth.deriv q u) r)) / 2

/-- The restoring force is again a pair potential, `curvature u f`. An external potential whose
second derivatives are at most `δ` adds only a multiple of `N δ`. -/
theorem integral_stiffness_potentialOf_le {f : Space → ℝ} (hf : IsRadialWeight f)
    (h0 : ∀ q, 0 ≤ f q) {δ : ℝ} (hU : ∀ q y, Smooth.deriv q (Smooth.deriv q U) y ≤ δ * ‖q‖ ^ 2) :
    ∫ q, f q * stiffness q x (potentialOf u U) ≤
      2 * pairSum (curvature u f) x + N * δ / 2 * ∫ q, f q * ‖q‖ ^ 2 := by
  obtain ⟨C, hC⟩ := u.exists_abs_deriv_deriv_le
  --> C : ℝ;  hC : ∀ (v w x : Space), |((Smooth.deriv v) ((Smooth.deriv w) u)) x| ≤ C * (‖v‖ * ‖w‖)
  obtain ⟨K, hK⟩ := exists_abs_stiffness_le (potentialOf (N := N) u U)
  --> K : ℝ;  hK : ∀ (q : Space) (x : Config N), |(stiffness q x) (potentialOf u U)| ≤ K * ‖q‖ ^ 2
  have hu (r) : HasIntegral (fun q => f q * ((1 - cos ⟪q, r⟫) * Smooth.deriv q (.deriv q u) r))
      (2 * curvature u f r) := by
    refine ⟨hf.integrable_mul
      (.fun_mul (by fun_prop)
        (u.continuous_deriv_deriv continuous_id continuous_id continuous_const))
      (2 * C) 2 fun q => ?_, by rw [curvature]; /-> ⊢ ∫ (x : Space), f x * ((1 - cos ⟪x, r⟫) * ((Smooth.deriv x) ((Smooth.deriv x) u)) r) = 2 * ((∫ (q : Space), …) / 2) -/ ring⟩
    --> q : Space  ⊢ |(1 - cos ⟪q, r⟫) * ((Smooth.deriv q) ((Smooth.deriv q) u)) r| ≤ 2 * C * ‖q‖ ^ 2
    grw [abs_mul, abs_sub, abs_cos_le_one, hC, abs_one]
    --> ⊢ (1 + 1) * (C * (‖q‖ * ‖q‖)) ≤ 2 * C * ‖q‖ ^ 2
    linarith
  have key := (HasIntegral.total fun i => .sum (s := .Iio i) fun j _ => hu (x i - x j)).add
    ((HasIntegral.of_integrable (hf.integrable 2)).const_mul (N * δ / 2))
  --> key : HasIntegral (fun x_1 => ∑ i, ∑ i_1 < i, f x_1 * ((1 - cos ⟪x_1, x i - x i_1⟫) * ((Smooth.deriv x_1) ((Smooth.deriv x_1) u)) (x i - x i_1)) + ↑N * δ / 2 * (f x_1 * ‖x_1‖ ^ 2)) (∑ i, ∑ i_1 < i, 2 * curvature u f (x i - x i_1) + ↑N * δ / 2 * ∫ (x : Space), f x * ‖x‖ ^ 2)
  simp only [← Finset.mul_sum] at key
  --> key : HasIntegral (fun x_1 => f x_1 * ∑ i, ∑ i_1 < i, (1 - cos ⟪x_1, x i - x i_1⟫) * … + ↑N * δ / 2 * (f x_1 * ‖x_1‖ ^ 2)) (2 * ∑ i, ∑ i_1 < i, curvature u f (x i - x i_1) + …)
  refine (integral_mono
    (hf.integrable_mul ((continuous_stiffness _).comp (.prodMk_left x)) K 2 (hK · x)) key.integrable
    fun q => ?_).trans_eq key.eq
  --> q : Space
  --> ⊢ f q * ((↿fun x1 x2 => (stiffness x1 x2) (potentialOf u U)) ∘ fun x_1 => (x_1, x)) q ≤ f q * ∑ i, ∑ i_1 < i, (1 - cos ⟪q, x i - x i_1⟫) * ((Smooth.deriv q) ((Smooth.deriv q) u)) (x i - x i_1) + ↑N * δ / 2 * (f q * ‖q‖ ^ 2)
  have := h0 q
  --> this : 0 ≤ f q
  have hsum := Finset.univ.sum_le_sum fun i _ => hU q (x i)
  --> hsum : ∑ i, ((Smooth.deriv q) ((Smooth.deriv q) U)) (x i) ≤ ∑ i, δ * ‖q‖ ^ 2
  change f q * stiffness q x _ ≤ _
  --> ⊢ f q * (stiffness q x) (potentialOf u U) ≤ …
  rw [Fin.sum_const, nsmul_eq_mul] at hsum
  --> hsum : ∑ i, ((Smooth.deriv q) ((Smooth.deriv q) U)) (x i) ≤ ↑N * (δ * ‖q‖ ^ 2)
  rw [stiffness_potentialOf, pairSum, ← Finset.sum_div]
  --> ⊢ f q * (∑ i, ∑ j < i, (1 - cos ⟪q, x i - x j⟫) * … (x i - x j) + (∑ i, ((Smooth.deriv q) ((Smooth.deriv q) U)) (x i)) / 2) ≤ f q * ∑ i, ∑ i_1 < i, (1 - cos ⟪q, x i - x i_1⟫) * ((Smooth.deriv q) ((Smooth.deriv q) u)) (x i - x i_1) + ↑N * δ / 2 * (f q * ‖q‖ ^ 2)
  linear_combination f q / 2 * hsum

end PairPotential

end Jellium.SumRule

end

end Jellium.Lower.SumRule.Step

section Jellium.Lower.SumRule.Limit

/-!
# One step of the flow, in the thermodynamic limit

`Bounds B κ u b` says that `b` is a lower bound on the energy per electron of `κ T + ∑ u`, for a
short-ranged `u`, if the electrons are held together by a high enough wall. We show that

* a bound for a weaker Hamiltonian gives one for a stronger Hamiltonian (`Bounds.step`);
* a bound for a potential below the screened one gives one for jellium (`Bounds.le_of_energyLE`).

The wall takes over from the background, which only the Coulomb potential has. Each step makes
errors for the electrons near the surface, and pays for them by raising the wall. In the end its
height is irrelevant, because the states of jellium have only a vanishing fraction of their
electrons there.
-/

open MeasureTheory Filter Topology Real Metric Set
open scoped RealInnerProductSpace Shortcuts

noncomputable section

namespace Jellium.SumRule

variable {N : ℕ} {ρ κ κ' a b ε : ℝ} {f : Space → ℝ}

/-! ### Boundary terms -/

@[fun_prop]
theorem continuous_pairSum (hf : Continuous f) : Continuous (pairSum (N := N) f) := by
  unfold pairSum
  --> ⊢ Continuous fun x => ∑ i, ∑ j < i, f (x i - x j)
  fun_prop

@[gcongr]
theorem countIn_le_countIn {s t : Set Space} (h : s ⊆ t) (x : Config N) :
    countIn s x ≤ countIn t x :=
  Finset.sum_le_sum fun _ _ => indicator_le_indicator_of_subset h (by simp) _

theorem locallyIntegrable_countIn (r : ℝ) (s : Set Space) :
    LocallyIntegrable (countIn (N := N) (thickening r s)) :=
  locallyIntegrable_finsetSum _ fun i _ => (locallyIntegrable_const (1 : ℝ)).indicator
    (measurable_pi_apply i isOpen_thickening.measurableSet)

/-- Deep inside `Λ`, the potential of a background on `Λ` is almost constant. -/
theorem abs_setIntegral_sub_le (hf : Integrable f) {Λ : Set Space} (hΛ : MeasurableSet Λ) (r : ℝ)
    (z : Space) :
    |(∫ y, f y) - ∫ y in Λ, f (z - y)| ≤
      (∫ y, |f y|) * (thickening r Λᶜ).indicator 1 z + ∫ y in (ball 0 r)ᶜ, |f y| := by
  grw [← integral_sub_left_eq_self f _ z, ← setIntegral_compl hΛ (hf.comp_sub_left z),
    abs_integral_le_integral_abs]
  --> ⊢ ∫ (a : Space) in Λᶜ, |f (z - a)| ∂volume ≤ …
  by_cases hz : z ∈ thickening r Λᶜ
  --> hz : z ∈ thickening r Λᶜ
  · exact le_add_of_le_of_nonneg
      (by simpa [hz] using setIntegral_comp_sub_le hf.abs (by simp) Λᶜ z) (by positivity)
  --> hz : z ∉ thickening r Λᶜ
  · simpa [hz] using setIntegral_comp_sub_le_tail hf.abs (by simp) hz

variable (B : Bulk ρ)

/-- For an integrable potential, a large background has at most the self-energy that it would have
without a surface, up to `ε` for each electron. -/
theorem selfEnergy_le (hf : Integrable f) (hε : 0 < ε) :
    ∀ᶠ m in atTop, ρ * ∫ z in B.Λ m, ∫ y in B.Λ m, f (z - y) ≤ B.N m * ((∫ y, f y) + ε) := by
  have hρ := B.density_pos
  --> hρ : 0 < ρ
  obtain ⟨r, hr, htail⟩ := ((eventually_gt_atTop 0).and
    ((tendsto_setIntegral_compl_ball hf.abs).eventually_lt_const hε)).exists
  --> r : ℝ;  hr : 0 < r;  htail : ∫ (y : Space) in (ball 0 r)ᶜ, |f y| < ε
  set A := ∫ y, |f y|
  set c := (∫ y, f y) + (∫ y in (ball 0 r)ᶜ, |f y|) + A
  filter_upwards [B.background.thickening_subset r,
    (((B.tendsto_volume.mul_const ρ).mul_const c).sub_const A).eventually_le_const
      (u := (∫ y, f y) + ε) (by simpa [c, hρ.ne'])] with m hm hvol
  --> m : ℕ;  hm : thickening r (B.Ω m) ⊆ B.Λ m
  --> hvol : volume.real (B.Λ m) / ↑(B.N m) * ρ * c - A ≤ (∫ (y : Space), f y) + ε
  have hfin := B.volume_ne_top m
  --> hfin : volume (B.Λ m) ≠ ⊤
  have := isFiniteMeasure_restrict.2 hfin
  --> this : IsFiniteMeasure (volume.restrict (B.Λ m))
  have hΩ := B.background.measurableSet m
  --> hΩ : MeasurableSet (B.Ω m)
  have hi := (integrable_const (μ := volume.restrict (B.Λ m)) A).indicator hΩ
  -- A point far from the surface sees all of the potential but its tail. The others are few.
  --> hi : Integrable ((B.Ω m).indicator fun x => A) (volume.restrict (B.Λ m))
  have hle (z) : ∫ y in B.Λ m, f (z - y) ≤ c - (B.Ω m).indicator (fun _ => A) z := by
    have h := neg_le_of_abs_le (abs_setIntegral_sub_le hf (B.measurableSet m) r z)
    --> h : -((∫ (y : Space), |f y|) * (thickening r (B.Λ m)ᶜ).indicator 1 z + ∫ (y : Space) in (ball 0 r)ᶜ, |f y|) ≤ (∫ (y : Space), f y) - ∫ (y : Space) in B.Λ m, f (z - y)
    have hz (h : z ∈ B.Ω m) : z ∉ thickening r (B.Λ m)ᶜ := fun h' =>
      subset_compl_thickening_compl_thickening_self r _ h
        (thickening_subset_of_subset r (compl_subset_compl.2 hm) h')
    have hA : 0 ≤ A := by positivity
    simp only [indicator, Pi.one_apply] at h ⊢
    --> h : -(((∫ (y : Space), |f y|) * if z ∈ thickening r (B.Λ m)ᶜ then 1 else 0) + ∫ (y : Space) in (ball 0 r)ᶜ, |f y|) ≤ …
    --> ⊢ ∫ (y : Space) in B.Λ m, f (z - y) ≤ c - if z ∈ B.Ω m then A else 0
    split_ifs at h ⊢ <;> first | linarith | tauto
  --> hle : ∀ (z : Space), ∫ (y : Space) in B.Λ m, f (z - y) ≤ c - (B.Ω m).indicator (fun x => A) z
  have hN := B.card_pos m
  --> hN : 0 < B.N m
  grw [← hvol, integral_mono (integrable_prod_comp_sub hf hfin _).integral_prod_left
    ((integrable_const c).sub' hi) hle]
  --> ⊢ ρ * ∫ (x : Space) in B.Λ m, c - (B.Ω m).indicator (fun x => A) x ≤ ↑(B.N m) * (volume.real (B.Λ m) / ↑(B.N m) * ρ * c - A)
  rw [integral_sub (integrable_const c) hi, setIntegral_indicator hΩ,
    inter_eq_right.2 ((self_subset_thickening hr _).trans hm), setIntegral_const, setIntegral_const,
    measureReal_def _ (B.Ω m), B.background.volume_eq, ENNReal.toReal_ofReal (by positivity)]
  --> ⊢ ρ * (volume.real (B.Λ m) • c - (↑(B.N m) / ρ) • A) ≤ ↑(B.N m) * (volume.real (B.Λ m) / ↑(B.N m) * ρ * c - A)
  exact le_of_eq (by simp only [smul_eq_mul]; /-> ⊢ ρ * (volume.real (B.Λ m) * c - ↑(B.N m) / ρ * A) = ↑(B.N m) * (volume.real (B.Λ m) / ↑(B.N m) * ρ * c - A) -/ field)

/-- The fluctuations about a uniform background are a pair energy, up to boundary terms. -/
theorem integral_netCharge_sq_le (hf : Integrable f) (hi : Integrable (cosTransform f))
    (hε : 0 < ε) :
    ∃ C ≥ 0, ∃ r, ∀ᶠ m in atTop, ∀ x : Config (B.N m), ∫ q, f q * ‖netCharge ρ (B.Λ m) x q‖ ^ 2 ≤
      2 * (pairSum (cosTransform f) x + C * countIn (thickening r (B.Λ m)ᶜ) x) +
        B.N m * ((∫ q, f q) - ρ * (∫ r, cosTransform f r) + ε) := by
  have hρ := B.density_pos
  --> hρ : 0 < ρ
  obtain ⟨δ, hδ, rfl⟩ : ∃ δ > 0, ε = 3 * ρ * δ := ⟨ε / 3 / ρ, by positivity, by field⟩
  --> ⊢ ∃ C ≥ 0, ∃ r, ∀ᶠ (m : ℕ) in atTop, ∀ (x : Config (B.N m)), … ≤ … + ↑(B.N m) * (… + 3 * ρ * δ)
  obtain ⟨r, hr⟩ := ((tendsto_setIntegral_compl_ball hi.abs).eventually_le_const hδ).exists
  --> r : ℝ;  hr : ∫ (y : Space) in (ball 0 r)ᶜ, |cosTransform f y| ≤ δ
  refine ⟨ρ * ∫ y, |cosTransform f y|, by positivity, r, ?_⟩
  --> ⊢ ∀ᶠ (m : ℕ) in atTop, ∀ (x : Config (B.N m)), … ≤ 2 * (pairSum (cosTransform f) x + (ρ * ∫ (y : Space), |cosTransform f y|) * countIn (thickening r (B.Λ m)ᶜ) x) + …
  filter_upwards [selfEnergy_le B hi hδ] with m hm x
  --> m : ℕ
  --> hm : ρ * ∫ (z : Space) (y : Space) in B.Λ m, cosTransform f (z - y) ≤ ↑(B.N m) * ((∫ (y : Space), cosTransform f y) + δ)
  --> x : Config (B.N m)
  have h := Finset.univ.sum_le_sum fun i _ =>
    le_of_abs_le (abs_setIntegral_sub_le hi (B.measurableSet m) r (x i))
  --> h : ∑ i, ((∫ (y : Space), cosTransform f y) - ∫ (y : Space) in B.Λ m, cosTransform f (x i - y)) ≤ ∑ i, ((∫ (y : Space), |cosTransform f y|) * (thickening r (B.Λ m)ᶜ).indicator 1 (x i) + ∫ (y : Space) in (ball 0 r)ᶜ, |cosTransform f y|)
  simp only [Finset.sum_add_distrib, Finset.sum_sub_distrib, Fin.sum_const, nsmul_eq_mul,
    ← Finset.mul_sum] at h
  --> h : (↑(B.N m) * ∫ (y : Space), cosTransform f y) - ∑ x_1, ∫ (y : Space) in B.Λ m, cosTransform f (x x_1 - y) ≤ (∫ (y : Space), |cosTransform f y|) * ∑ i, … + ↑(B.N m) * …
  rw [integral_mul_netCharge_sq ρ x (B.volume_ne_top m) hf, netEnergy, countIn]
  --> ⊢ 2 * ((pairSum (fun r => ∫ (q : Space), f q * cos ⟪q, r⟫) x - ρ * ∑ i, ∫ (y : Space) in B.Λ m, ∫ (q : Space), f q * cos ⟪q, x i - y⟫) + ρ ^ 2 / 2 * ∫ (z : Space) (y : Space) in B.Λ m, ∫ (q : Space), f q * cos ⟪q, z - y⟫) + ↑(B.N m) * ∫ (q : Space), f q ≤ 2 * (pairSum (cosTransform f) x + … * ∑ i, (thickening r (B.Λ m)ᶜ).indicator 1 (x i)) + …
  unfold cosTransform at *
  --> hi : Integrable (fun r => ∫ (q : Space), f q * cos ⟪q, r⟫) volume
  --> hr : ∫ (y : Space) in (ball 0 r)ᶜ, |∫ (q : Space), f q * cos ⟪q, y⟫| ≤ δ
  --> hm : ρ * ∫ (z : Space) (y : Space) in B.Λ m, ∫ (q : Space), f q * cos ⟪q, z - y⟫ ≤ ↑(B.N m) * ((∫ (y : Space) (q : Space), f q * cos ⟪q, y⟫) + δ)
  --> h : (↑(B.N m) * ∫ (y : Space) (q : Space), f q * cos ⟪q, y⟫) - ∑ x_1, ∫ (y : Space) in B.Λ m, ∫ (q : Space), f q * cos ⟪q, x x_1 - y⟫ ≤ (∫ (y : Space), |∫ (q : Space), f q * cos ⟪q, y⟫|) * … + ↑(B.N m) * ∫ (y : Space) in (ball 0 r)ᶜ, |∫ (q : Space), f q * cos ⟪q, y⟫|
  --> ⊢ … ≤ 2 * (pairSum (fun r => ∫ (q : Space), f q * cos ⟪q, r⟫) x + (ρ * ∫ (y : Space), |∫ (q : Space), f q * cos ⟪q, y⟫|) * …) + ↑(B.N m) * (((∫ (q : Space), f q) - ρ * ∫ (r : Space) (q : Space), f q * cos ⟪q, r⟫) + 3 * ρ * δ)
  linear_combination ρ * hm + 2 * ρ * h + 2 * ρ * B.N m * hr

/-! ### Bounds within a wall -/

/-- The pair potential `u`, and a wall of height `C` that begins at the distance `r` inside `Λ`. -/
def walled (u : Smooth Space) (C r : ℝ) (Λ : Set Space) (x : Config N) : ℝ :=
  pairSum u x + C * countIn (thickening r Λᶜ) x

/-- With the particle numbers and the containers of `B`, the energy per electron of `κ T + ∑ u` is
at least `b` in the thermodynamic limit. -/
def Bounds (κ : ℝ) (u : Smooth Space) (b : ℝ) : Prop :=
  ∀ ε > 0, ∃ C ≥ 0, ∃ r, ∀ᶠ m in atTop,
    EnergyGE (N := B.N m) (B.up m) κ (walled u C r (B.Λ m)) (B.N m * (b - ε))

variable {B} {u u' : Smooth Space}

theorem locallyIntegrable_walled {C r : ℝ} {Λ : Set Space} :
    LocallyIntegrable (walled (N := N) u C r Λ) :=
  (continuous_pairSum u.continuous).locallyIntegrable.add ((locallyIntegrable_countIn r _).smul C)

/-- The wall costs `C` for each electron that enters it. -/
theorem integral_walled (C r : ℝ) (Λ : Set Space) (ψ : TestFn (Config N)) :
    ∫ x, walled u C r Λ x * ψ x ^ 2 = pairEnergy u ψ + C * meanCount (thickening r Λᶜ) ψ := by
  simp only [walled, add_mul, mul_assoc, meanCount, ← integral_const_mul]
  --> ⊢ ∫ (x : Config N), pairSum (⇑u) x * ψ x ^ 2 + C * (countIn (thickening r Λᶜ) x * ψ x ^ 2) = pairEnergy ⇑u ⇑ψ + ∫ (a : Fin N → Space), C * (countIn (thickening r Λᶜ) a * ψ a ^ 2)
  exact integral_add (ψ.integrable_mul_sq (continuous_pairSum u.continuous).locallyIntegrable)
    ((ψ.integrable_mul_sq (locallyIntegrable_countIn r _)).const_mul C)

/-- A supremum of lower bounds is a lower bound. -/
theorem Bounds.of_forall_lt (h : ∀ a < b, ∃ c ≥ a, Bounds B κ u c) : Bounds B κ u b := by
  intro ε hε
  --> ε : ℝ;  hε : ε > 0
  --> ⊢ ∃ C ≥ 0, ∃ r, ∀ᶠ (m : ℕ) in atTop, EnergyGE (B.up m) κ (walled u C r (B.Λ m)) (↑(B.N m) * (b - ε))
  obtain ⟨c, hc, h⟩ := h (b - ε / 2) (by linarith)
  --> c : ℝ;  hc : c ≥ b - ε / 2;  h : Bounds B κ u c
  simpa using h (c - (b - ε)) (by linarith)

/-- What one step adds to the energy per electron. The zeroth moment gives a Hartree energy less a
self-energy, the first gives the f-sum, and the third costs its recoil. -/
def gain (ρ κ : ℝ) (f₀ f₁ f₃ : Space → ℝ) : ℝ :=
  (ρ * (∫ r, cosTransform f₀ r) - ∫ q, f₀ q) / 2 +
    (∫ q, f₁ q * ‖q‖ ^ 2) / 4 - κ * (∫ q, f₃ q * ‖q‖ ^ 6) / 16

/-- **One step of the flow**, which is (1) in the paper on parquet squares. -/
theorem Bounds.step (h : Bounds B κ' u' b) (hκ : 0 < κ) (hu : Function.Even u)
    {f₀ f₁ f₃ : Space → ℝ} (hf : AreWeights κ f₀ f₁ f₃) (hi : Integrable (cosTransform f₀))
    (hkin : κ' ≤ κ * (1 - (∫ q, f₃ q * ‖q‖ ^ 4) / 2))
    (hpot : ∀ r, u' r + cosTransform f₀ r + curvature u f₃ r ≤ u r) :
    Bounds B κ u (b + gain ρ κ f₀ f₁ f₃) := by
  intro ε hε
  --> ε : ℝ;  hε : ε > 0
  --> ⊢ ∃ C ≥ 0, ∃ r, ∀ᶠ (m : ℕ) in atTop, EnergyGE (B.up m) κ (walled u C r (B.Λ m)) (↑(B.N m) * (b + gain ρ κ f₀ f₁ f₃ - ε))
  obtain ⟨C₁, hC₁, r₁, old⟩ := h _ (half_pos hε)
  --> C₁ : ℝ;  hC₁ : C₁ ≥ 0;  r₁ : ℝ
  --> old : ∀ᶠ (m : ℕ) in atTop, EnergyGE (B.up m) κ' (walled u' C₁ r₁ (B.Λ m)) (↑(B.N m) * (b - ε / 2))
  obtain ⟨C₂, hC₂, r₂, charge⟩ :=
    integral_netCharge_sq_le B (by simpa using hf.radial₀.integrable 0) hi (half_pos hε)
  --> C₂ : ℝ;  hC₂ : C₂ ≥ 0;  r₂ : ℝ
  --> charge : ∀ᶠ (m : ℕ) in atTop, ∀ (x : Config (B.N m)), ∫ (q : Space), f₀ q * ‖netCharge ρ (B.Λ m) x q‖ ^ 2 ≤ 2 * (pairSum (cosTransform f₀) x + C₂ * countIn (thickening r₂ (B.Λ m)ᶜ) x) + ↑(B.N m) * (((∫ (q : Space), f₀ q) - ρ * ∫ (r : Space), cosTransform f₀ r) + ε / 2)
  obtain ⟨δ, hδ, small⟩ := exists_pos_mul_lt hε ((C₁ + C₂) * ∫ q, f₃ q * ‖q‖ ^ 2)
  --> δ : ℝ;  hδ : 0 < δ;  small : ((C₁ + C₂) * ∫ (q : Space), f₃ q * ‖q‖ ^ 2) * δ < ε
  obtain ⟨R, hR⟩ := exists_wall (E := Space) hδ
  --> R : ℝ
  --> hR : ∀ (s : Set Space), ∃ U, s.indicator 1 ≤ ⇑U ∧ ⇑U ≤ (thickening R s).indicator 1 ∧ ∀ (v x : Space), ((Smooth.deriv v) ((Smooth.deriv v) U)) x ≤ δ * ‖v‖ ^ 2
  refine ⟨C₁ + C₂, by positivity, R + max r₁ r₂, ?_⟩
  --> ⊢ ∀ᶠ (m : ℕ) in atTop, EnergyGE (B.up m) κ (walled u (C₁ + C₂) (R + max r₁ r₂) (B.Λ m)) …
  filter_upwards [old, charge] with m old charge
  -- A smooth wall, between the old sharp ones and the new sharp one.
  --> m : ℕ;  old : EnergyGE (B.up m) κ' (walled u' C₁ r₁ (B.Λ m)) (↑(B.N m) * (b - ε / 2))
  --> charge : ∀ (x : Config (B.N m)), ∫ (q : Space), f₀ q * ‖netCharge ρ (B.Λ m) x q‖ ^ 2 ≤ 2 * (pairSum (cosTransform f₀) x + C₂ * countIn (thickening r₂ (B.Λ m)ᶜ) x) + ↑(B.N m) * (((∫ (q : Space), f₀ q) - ρ * ∫ (r : Space), cosTransform f₀ r) + ε / 2)
  obtain ⟨U, above, below, soft⟩ := hR (thickening (max r₁ r₂) (B.Λ m)ᶜ)
  --> U : Smooth Space;  above : (thickening (max r₁ r₂) (B.Λ m)ᶜ).indicator 1 ≤ ⇑U
  --> below : ⇑U ≤ (thickening R (thickening (max r₁ r₂) (B.Λ m)ᶜ)).indicator 1
  --> soft : ∀ (v x : Space), ((Smooth.deriv v) ((Smooth.deriv v) U)) x ≤ δ * ‖v‖ ^ 2
  have above {r} (hr : r ≤ max r₁ r₂) (x : Config (B.N m)) :=
    (countIn_le_countIn (thickening_mono hr _) x).trans (Finset.sum_le_sum fun i _ => above (x i))
  --> above : ∀ {r : ℝ}, r ≤ max r₁ r₂ → ∀ (x : Config (B.N m)), countIn (thickening r (B.Λ m)ᶜ) x ≤ ∑ i, U (x i)
  let c := B.N m * (ρ * (∫ r, cosTransform f₀ r) - (∫ q, f₀ q) - ε) / 2
  have hW : LocallyIntegrable fun x : Config (B.N m) => walled u' C₁ r₁ (B.Λ m) x + c :=
    locallyIntegrable_walled.add (locallyIntegrable_const c)
  refine ((old.mono (b := B.N m * (b - ε / 2) + c) locallyIntegrable_walled hW (by simp)).step ρ
    (B.Λ m) hW (isSymmetric_potentialOf u ((C₁ + C₂) • U) hu) hκ hf hkin fun x => ?_).mono
    (Smooth.continuous _).locallyIntegrable locallyIntegrable_walled fun x => ?_
  --> x : Config (B.N m)
  --> ⊢ (2 * (walled u' C₁ r₁ (B.Λ m) x + c) + ∫ (q : Space), f₀ q * ‖netCharge ρ (B.Λ m) x q‖ ^ 2) + ∫ (q : Space), f₃ q * (stiffness q x) (potentialOf u ((C₁ + C₂) • U)) ≤ 2 * (potentialOf u ((C₁ + C₂) • U)) x
  all_goals
    simp only [walled, potentialOf_apply, smul_apply, smul_eq_mul, ← Finset.mul_sum, c, gain]
  -- The smooth Hamiltonian pays for the weaker one, for the two moments, and for their boundary
  -- terms.
  --> ⊢ (2 * (pairSum (⇑u') x + C₁ * countIn (thickening r₁ (B.Λ m)ᶜ) x + ↑(B.N m) * (((ρ * ∫ (r : Space), cosTransform f₀ r) - ∫ (q : Space), f₀ q) - ε) / 2) + …) + … ≤ 2 * (pairSum (⇑u) x + (C₁ + C₂) * ∑ i, U (x i))
  · have stiff := integral_stiffness_potentialOf_le u ((C₁ + C₂) • U) x hf.radial₃
      (fun q => (pos_of_mul_pos_right (hf.cubic q).pos₃ hκ.le).le) (δ := (C₁ + C₂) * δ)
      fun q y => by
        --> q y : Space  ⊢ ((Smooth.deriv q) ((Smooth.deriv q) ((C₁ + C₂) • U))) y ≤ (C₁ + C₂) * δ * ‖q‖ ^ 2
        simpa [mul_assoc] using mul_le_mul_of_nonneg_left (soft q y) (add_nonneg hC₁ hC₂)
    --> stiff : ∫ (q : Space), f₃ q * (stiffness q x) (potentialOf u ((C₁ + C₂) • U)) ≤ 2 * pairSum (curvature u f₃) x + ↑(B.N m) * ((C₁ + C₂) * δ) / 2 * ∫ (q : Space), f₃ q * ‖q‖ ^ 2
    have pairs : pairSum u' x + pairSum (cosTransform f₀) x + pairSum (curvature u f₃) x ≤
        pairSum u x := by
      simp only [pairSum, ← Finset.sum_add_distrib]
      --> ⊢ ∑ x_1, ∑ x_2 < x_1, (u' (x x_1 - x x_2) + cosTransform f₀ (x x_1 - x x_2) + curvature u f₃ (x x_1 - x x_2)) ≤ ∑ i, ∑ j < i, u (x i - x j)
      exact Finset.sum_le_sum fun _ _ => Finset.sum_le_sum fun _ _ => hpot _
    linear_combination charge x + stiff + 2 * pairs + 2 * C₁ * above (le_max_left ..) x +
      2 * C₂ * above (le_max_right ..) x + B.N m / 2 * small.le
  -- And its wall lies below the new sharp one.
  · linear_combination (C₁ + C₂) * (Finset.univ.sum_le_sum fun i _ => below (x i)).trans
      (countIn_le_countIn (thickening_thickening_subset ..) x)

/-! ### Back to jellium -/

/-- The states of a bulk, as test functions. -/
def stateOf (B : Bulk ρ) (m : ℕ) : TestFn (Config (B.N m)) :=
  .mk (B.ψ m) (B.isState m).1 (B.isState m).2.1

/-- In the states of a bulk, any fixed wall costs only a vanishing energy per electron. -/
theorem mul_meanCount_le (B : Bulk ρ) (C r : ℝ) (hε : 0 < ε) :
    ∀ᶠ m in atTop, C * meanCount (thickening r (B.Λ m)ᶜ) (B.ψ m) ≤ B.N m * ε := by
  filter_upwards [((B.confined r).const_mul C).eventually_le_const (u := ε) (by simpa)] with m hm
  --> m : ℕ;  hm : C * (meanCount (thickening r (B.Λ m)ᶜ) (B.ψ m) / ↑(B.N m)) ≤ ε
  rwa [← mul_div_assoc, div_le_iff₀' (Nat.cast_pos.2 (B.card_pos m))] at hm

/-- **The start of the flow.** Onsager's lemma removes the very longest waves. -/
theorem Bounds.le_of_energyLE (h : Bounds B 1 u b) {E α : ℝ} (hE : B.EnergyLE E) (hα : 0 < α)
    (hu : ∀ r ≠ 0, u r ≤ screened α r) : b - (α / √π + π * ρ / (2 * α ^ 2)) ≤ E := by
  refine le_of_forall_pos_le_add fun ε hε => ?_
  --> ε : ℝ;  hε : 0 < ε  ⊢ b - (α / √π + π * ρ / (2 * α ^ 2)) ≤ E + ε
  replace hε := div_pos hε three_pos
  --> hε : 0 < ε / 3
  obtain ⟨C, -, r, h⟩ := h _ hε
  --> C r : ℝ;  h : ∀ᶠ (m : ℕ) in atTop, EnergyGE (B.up m) 1 (walled u C r (B.Λ m)) (↑(B.N m) * (b - ε / 3))
  obtain ⟨m, h, hwall, hscreened⟩ :=
    (h.and ((mul_meanCount_le B C r hε).and (B.background.pairSum_screened_le hα hε))).exists
  -- Electrostatics bounds the energy of the bulk's own states from above,
  --> m : ℕ;  h : EnergyGE (B.up m) 1 (walled u C r (B.Λ m)) (↑(B.N m) * (b - ε / 3))
  --> hwall : C * meanCount (thickening r (B.Λ m)ᶜ) (B.ψ m) ≤ ↑(B.N m) * (ε / 3)
  --> hscreened : ∀ (x : Fin (B.N m) → Space), Function.Injective x → pairSum (screened α) x ≤ netEnergy (screened 0) ρ (B.Ω m) x + ↑(B.N m) * (α / √π + π * ρ / (2 * α ^ 2) + ε / 3)
  have hupper := (hE m).kinetic_add_le (B.isState m) (F := fun x => max (pairSum u x) 0)
    (fun _ => le_max_right ..) fun x hx => le_trans
      (max_le (Finset.sum_le_sum fun i _ =>
          Finset.sum_le_sum fun j hj => hu _ (sub_ne_zero.2 (hx.ne (Finset.mem_Iio.1 hj).ne')))
        (pairSum_nonneg (coulombPart_nonneg _) x)) (hscreened x hx)
  --> hupper : kinetic (B.ψ m) + ∫ (x : Fin (B.N m) → Space), max (pairSum (⇑u) x) 0 * B.ψ m x ^ 2 ≤ ↑(B.N m) * E + ↑(B.N m) * (α / √π + π * ρ / (2 * α ^ 2) + ε / 3)
  have hi {V} (h : Continuous V) := (stateOf B m).integrable_mul_sq h.locallyIntegrable
  --> hi : ∀ {V : Config (B.N m) → ℝ}, Continuous V → Integrable (fun x => V x * (stateOf B m) x ^ 2) volume
  have hmax : pairEnergy u (B.ψ m) ≤ ∫ x, max (pairSum u x) 0 * B.ψ m x ^ 2 :=
    integral_mono (hi (by fun_prop)) (hi (by fun_prop)) fun x => by grw [← le_max_left]
  -- and they are trial states for the walled Hamiltonian.
  have hlower := h (stateOf B m) (B.isState m)
  --> hlower : ↑(B.N m) * (b - ε / 3) ≤ 1 * kinetic ⇑(stateOf B m) + ∫ (x : Config (B.N m)), walled u C r (B.Λ m) x * (stateOf B m) x ^ 2
  rw [integral_walled, stateOf, TestFn.coe_mk] at hlower
  --> hlower : ↑(B.N m) * (b - ε / 3) ≤ 1 * kinetic (B.ψ m) + (pairEnergy (⇑u) (B.ψ m) + C * meanCount (thickening r (B.Λ m)ᶜ) (B.ψ m))
  exact le_of_mul_le_mul_left (by linarith) (Nat.cast_pos.2 (B.card_pos m))

end Jellium.SumRule

end

end Jellium.Lower.SumRule.Limit

section Jellium.Lower.SumRule.Path

/-!
# The flow through sums of Gaussians

If the potential and the weights are sums of Gaussians, the conditions for a step are inequalities
between elementary functions of one variable (`Move`). They are convex along a straight line of
Hamiltonians. So two checks, one at each end, cover infinitely many small steps (`Move.side`).

Small steps matter. Switching off an oscillator's spring at once gains only its potential energy,
which is half of its zero-point energy. Small steps integrate the Hellmann-Feynman theorem, and gain
all of it.
-/

open MeasureTheory Filter Topology Real Set
open scoped RealInnerProductSpace Shortcuts

noncomputable section

namespace Jellium.SumRule

namespace IsCubic

variable {f₀ f₁ f₃ g₀ g₁ g₃ s : ℝ}

/-! ### Nonnegative cubics form a convex cone -/

theorem of_discriminant (h₀ : 0 < f₀) (h₃ : 0 < f₃) (h : 4 * f₁ ^ 3 ≤ 27 * f₀ ^ 2 * f₃) :
    IsCubic f₀ f₁ f₃ := by
  refine ⟨h₀, h₃, fun ω hω => le_of_pow_le_pow_left₀ three_ne_zero (by positivity) ?_⟩
  --> ω : ℝ;  hω : ω ≥ 0  ⊢ (f₁ * ω) ^ 3 ≤ (f₀ + f₃ * ω ^ 3) ^ 3
  linear_combination ω ^ 3 / 4 * h + (f₀ + f₃ * ω ^ 3 / 4) * sq_nonneg (f₀ - 2 * f₃ * ω ^ 3)

theorem const_mul (h : IsCubic f₀ f₁ f₃) (hs : 0 < s) : IsCubic (s * f₀) (s * f₁) (s * f₃) :=
  ⟨mul_pos hs h.pos₀, mul_pos hs h.pos₃, fun ω hω => by linear_combination s * h.le ω hω⟩

theorem convex (hf : IsCubic f₀ f₁ f₃) (hg : IsCubic g₀ g₁ g₃) (hs : 0 < s) (ht : 0 ≤ 1 - s) :
    IsCubic (s * f₀ + (1 - s) * g₀) (s * f₁ + (1 - s) * g₁) (s * f₃ + (1 - s) * g₃) :=
  ⟨by linear_combination s * hf.pos₀ + (1 - s) * hg.pos₀,
    by linear_combination s * hf.pos₃ + (1 - s) * hg.pos₃,
    fun ω hω => by linear_combination s * hf.le ω hω + (1 - s) * hg.le ω hω⟩

end IsCubic

variable {ι ν : Type*} [Fintype ι] [Fintype ν] {a : ι → ℝ} {b : ν → ℝ}

/-! ### Closed forms -/

/-- A potential that is a sum of Gaussians, with the exponents `b` and the coefficients `u`. -/
def gaussianSum (hb : ∀ j, 0 < b j) (u : ν → ℝ) : Smooth Space := ∑ j, u j • smoothGaussian (hb j)

/-- The Fourier transform of a sum of Gaussians. -/
def spectrumSum (a f : ι → ℝ) (q : Space) : ℝ := f ⬝ᵥ fun i => spectrum (a i) q

/-- The second derivative of `exp (-a r²)` at `r² = x`: across the radius for `n = 0`, and along it
for `n = 1`. -/
def bend (n : ℕ) (a x : ℝ) : ℝ := (-2 * a + 4 * n * a ^ 2 * x) * exp (-a * x)

/-- The `curvature` of `exp (-b r²)`, for the weight `spectrum a`. It is half the mean square of the
relative displacement of two electrons times the second derivative, summed over the directions. -/
def gaussianCurvature (a b x : ℝ) : ℝ := ∑ n : Fin 2, (bend n a x + 2 * a) * bend n b x / (n + 1)

/-- The `gain` for weights that are sums of Gaussians. The coefficients come from the moments `6 a`
and `840 a³` of `spectrum a`. -/
def gaussianGain (ρ : ℝ) (a : ι → ℝ) (κ : ℝ) (f₀ f₁ f₃ : ι → ℝ) : ℝ :=
  ∑ i, (f₀ i * (ρ * √(π / a i) ^ 3 - 1) + 3 * a i * f₁ i - 105 * a i ^ 3 * κ * f₃ i) / 2

section Formulas

variable (ha : ∀ i, 0 < a i) (hb : ∀ j, 0 < b j) (f : ι → ℝ) (u : ν → ℝ)

theorem gaussianSum_apply (r : Space) :
    gaussianSum hb u r = u ⬝ᵥ fun j => exp (-b j * ‖r‖ ^ 2) := by
  simp [gaussianSum, dotProduct]

theorem even_gaussianSum : Function.Even (gaussianSum hb u) := fun r => by simp [gaussianSum_apply]

theorem hasIntegral_gaussianSum : HasIntegral (gaussianSum hb u) (∑ j, u j * √(π / b j) ^ 3) :=
  (HasIntegral.total fun j => (hasIntegral_gaussian (hb j)).const_mul (u j)).congr
    (gaussianSum_apply hb u) rfl

/-- Integrating a sum of Gaussians term by term. -/
theorem hasIntegral_spectrumSum {g : Space → ℝ} {c : ι → ℝ}
    (h : ∀ i, HasIntegral (fun q => spectrum (a i) q * g q) (c i)) :
    HasIntegral (fun q => spectrumSum a f q * g q) (f ⬝ᵥ c) :=
  (HasIntegral.total fun i => (h i).const_mul (f i)).congr
    (by simp [spectrumSum, dotProduct, Finset.sum_mul, mul_assoc]) rfl

theorem cosTransform_spectrumSum : cosTransform (spectrumSum a f) = gaussianSum ha f :=
  funext fun r => (hasIntegral_spectrumSum f fun i => spectrum_cos (ha i) r).eq.trans
    (gaussianSum_apply ha f r).symm

include ha

theorem isRadialWeight_spectrumSum : IsRadialWeight (spectrumSum a f) :=
  ⟨fun h => by simp only [spectrumSum, spectrum, h], fun k => (hasIntegral_spectrumSum f
    fun i => .of_integrable ((isRadialWeight_spectrum (ha i)).integrable k)).integrable⟩

theorem integral_spectrumSum_mul_norm_pow (n : ℕ) :
    ∫ q, spectrumSum a f q * ‖q‖ ^ (2 * n) = ∑ i, f i * ∏ k ∈ .range n, (4 * k + 6) * a i :=
  (hasIntegral_spectrumSum f fun i => spectrum_norm_pow (ha i) n).eq

theorem gain_spectrumSum (ρ κ : ℝ) (f₀ f₁ f₃ : ι → ℝ) :
    gain ρ κ (spectrumSum a f₀) (spectrumSum a f₁) (spectrumSum a f₃) =
      gaussianGain ρ a κ f₀ f₁ f₃ := by
  have h := integral_spectrumSum_mul_norm_pow ha
  --> h : ∀ (f : ι → ℝ) (n : ℕ), ∫ (q : Space), spectrumSum a f q * ‖q‖ ^ (2 * n) = ∑ i, f i * ∏ k ∈ Finset.range n, (4 * ↑k + 6) * a i
  rw [gain, cosTransform_spectrumSum ha, (hasIntegral_gaussianSum ha f₀).eq, h f₁ 1, h f₃ 3,
    show ∫ q, spectrumSum a f₀ q = ∑ i, f₀ i by simpa using h f₀ 0]
  --> ⊢ (ρ * ∑ j, f₀ j * √(π / a j) ^ 3 - ∑ i, f₀ i) / 2 + (∑ i, f₁ i * ∏ k ∈ Finset.range 1, (4 * ↑k + 6) * a i) / 4 - (κ * ∑ i, f₃ i * ∏ k ∈ Finset.range 3, (4 * ↑k + 6) * a i) / 16 = gaussianGain ρ a κ f₀ f₁ f₃
  simp only [Finset.mul_sum, Finset.sum_div, ← Finset.sum_add_distrib, ← Finset.sum_sub_distrib,
    Finset.prod_range_succ, Finset.prod_range_zero]
  --> ⊢ ∑ x, ((ρ * (f₀ x * √(π / a x) ^ 3) - f₀ x) / 2 + f₁ x * (1 * ((4 * ↑0 + 6) * a x)) / 4 - κ * (f₃ x * (1 * ((4 * ↑0 + 6) * a x) * ((4 * ↑1 + 6) * a x) * ((4 * ↑2 + 6) * a x))) / 16) = gaussianGain ρ a κ f₀ f₁ f₃
  exact Finset.sum_congr rfl fun i _ => by ring

/-- For Gaussians, the integral over wave vectors has a closed form, so the checker needs no
quadrature. -/
theorem curvature_gaussianSum (r : Space) :
    curvature (gaussianSum hb u) (spectrumSum a f) r =
      u ⬝ᵥ fun j => f ⬝ᵥ fun i => gaussianCurvature (a i) (b j) (‖r‖ ^ 2) := by
  have h (j i) : HasIntegral
      (fun q => spectrum (a i) q *
        ((1 - cos ⟪q, r⟫) * Smooth.deriv q (.deriv q (smoothGaussian (hb j))) r / 2))
      (gaussianCurvature (a i) (b j) (‖r‖ ^ 2)) := by
    have h (y) := ((spectrum_inner_sq_cos (ha i) r y).const_mul (2 * b j)).sub
      (spectrum_norm_sq_cos (ha i) y)
    --> h : ∀ (y : Space), HasIntegral (fun x => 2 * b j * (spectrum (a i) x * (⟪x, r⟫ ^ 2 * cos ⟪x, y⟫)) - spectrum (a i) x * (‖x‖ ^ 2 * cos ⟪x, y⟫)) (2 * b j * ((2 * a i * ‖r‖ ^ 2 - 4 * a i ^ 2 * ⟪y, r⟫ ^ 2) * rexp (-a i * ‖y‖ ^ 2)) - (6 * a i - 4 * a i ^ 2 * ‖y‖ ^ 2) * rexp (-a i * ‖y‖ ^ 2))
    refine (((h 0).sub (h r)).const_mul (b j * exp (-b j * ‖r‖ ^ 2))).congr (fun q => ?_) ?_
    --> q : Space
    --> ⊢ … = b j * rexp (-b j * ‖r‖ ^ 2) * (2 * b j * (spectrum (a i) q * (⟪q, r⟫ ^ 2 * cos ⟪q, 0⟫)) - spectrum (a i) q * (‖q‖ ^ 2 * cos ⟪q, 0⟫) - (2 * b j * (spectrum (a i) q * (⟪q, r⟫ ^ 2 * cos ⟪q, r⟫)) - spectrum (a i) q * (‖q‖ ^ 2 * cos ⟪q, r⟫)))
    all_goals
      simp [deriv_deriv_smoothGaussian, gaussianCurvature, bend]
      ring
  rw [curvature, ← integral_div]
  --> ⊢ ∫ (a_1 : Space), spectrumSum a f a_1 * ((1 - cos ⟪a_1, r⟫) * ((Smooth.deriv a_1) ((Smooth.deriv a_1) (gaussianSum hb u))) r) / 2 = …
  refine ((HasIntegral.total fun j => (hasIntegral_spectrumSum f (h j)).const_mul (u j)).congr
    (fun q => ?_) rfl).eq
  --> q : Space
  --> ⊢ spectrumSum a f q * ((1 - cos ⟪q, r⟫) * ((Smooth.deriv q) ((Smooth.deriv q) (gaussianSum hb u))) r) / 2 = ∑ i, u i * (spectrumSum a f q * ((1 - cos ⟪q, r⟫) * ((Smooth.deriv q) ((Smooth.deriv q) (smoothGaussian ⋯))) r / 2))
  simp only [gaussianSum, map_sum, map_smul, sum_apply, smul_apply, smul_eq_mul, Finset.mul_sum,
    Finset.sum_div]
  --> ⊢ ∑ i, spectrumSum a f q * ((1 - cos ⟪q, r⟫) * (u i * …)) / 2 = ∑ i, u i * (spectrumSum a f q * ((1 - cos ⟪q, r⟫) * ((Smooth.deriv q) ((Smooth.deriv q) (smoothGaussian ⋯))) r / 2))
  exact Finset.sum_congr rfl fun j _ => by ring

omit ha in
/-- The double sum factorises, across the radius and along it. -/
theorem sum_gaussianCurvature (x : ℝ) :
    (u ⬝ᵥ fun j => f ⬝ᵥ fun i => gaussianCurvature (a i) (b j) x) =
      ∑ n : Fin 2,
        (∑ i, f i * (bend n (a i) x + 2 * a i)) * (∑ j, u j * bend n (b j) x) / (n + 1) := by
  simp only [dotProduct, gaussianCurvature, Fin.sum_univ_two, Finset.mul_sum, Finset.sum_mul,
    Finset.sum_div, ← Finset.sum_add_distrib]
  --> ⊢ ∑ x_1, ∑ i, u x_1 * (f i * ((bend (↑0) (a i) x + 2 * a i) * bend (↑0) (b x_1) x / (↑↑0 + 1) + (bend (↑1) (a i) x + 2 * a i) * bend (↑1) (b x_1) x / (↑↑1 + 1))) = ∑ x_1, ∑ x_2, (f x_2 * (bend (↑0) (a x_2) x + 2 * a x_2) * (u x_1 * bend (↑0) (b x_1) x) / (↑↑0 + 1) + f x_2 * (bend (↑1) (a x_2) x + 2 * a x_2) * (u x_1 * bend (↑1) (b x_1) x) / (↑↑1 + 1))
  exact Finset.sum_congr rfl fun _ _ => Finset.sum_congr rfl fun _ _ => by ring

end Formulas

/-- If `erfc (α r) - r u(r)` decreases, then it is nonnegative, since it tends to zero. So `u` is
below the screened potential. Unlike that claim, the hypothesis involves only exponentials. -/
theorem gaussianSum_le_screened (hb : ∀ j, 0 < b j) {u : ν → ℝ} {α : ℝ} (hα : 0 < α)
    (h : ∀ x ≥ 0, 0 ≤ 2 * α / √π * exp (-α ^ 2 * x) + ∑ j, u j * (1 - 2 * b j * x) * exp (-b j * x))
    (r : Space) (hr : r ≠ 0) : gaussianSum hb u r ≤ screened α r := by
  let c := ‖r‖ ^ 2 / α ^ 2
  -- Up to a constant and a negative factor, `G t` is that difference at the distance `t ‖r‖ / α`.
  let G (t : ℝ) := 2 * α / √π * (∫ s in α..t, exp (-‖r‖ ^ 2 * s ^ 2)) +
    ∑ j, u j * (t * exp (-(b j * c) * t ^ 2))
  have hmono : Monotone G := by
    refine monotone_of_hasDerivAt_nonneg (fun t =>
        .fun_add ((Continuous.integral_hasStrictDerivAt (by fun_prop) α t).hasDerivAt.const_mul _)
          (.fun_sum fun j _ =>
            ((hasDerivAt_id' t).fun_mul ((hasDerivAt_pow 2 t).const_mul _).exp).const_mul _))
      fun t => (h (c * t ^ 2) (by positivity)).trans_eq (congrArg₂ _ ?_ ?_)
    --> t : ℝ  ⊢ 2 * α / √π * rexp (-α ^ 2 * (c * t ^ 2)) = 2 * α / √π * rexp (-‖r‖ ^ 2 * t ^ 2)
    · rw [show -α ^ 2 * (c * t ^ 2) = -‖r‖ ^ 2 * t ^ 2 by simp only [c, field]]
    --> t : ℝ
    --> ⊢ ∑ j, u j * (1 - 2 * b j * (c * t ^ 2)) * rexp (-b j * (c * t ^ 2)) = ∑ i, u i * (1 * rexp (-(b i * c) * t ^ 2) + t * (rexp (-(b i * c) * t ^ 2) * (-(b i * c) * (↑2 * t ^ (2 - 1)))))
    · exact Finset.sum_congr rfl fun j _ => by ring_nf
  have hzero {d : ℝ} (hd : 0 < d) : Tendsto (fun t => t * exp (-d * t ^ 2)) atTop (𝓝 0) :=
    tendsto_zero_iff_norm_tendsto_zero.2 <| by
      --> d : ℝ;  hd : 0 < d  ⊢ Tendsto (fun x => ‖x * rexp (-d * x ^ 2)‖) atTop (𝓝 0)
      simpa using (tendsto_rpow_abs_mul_exp_neg_mul_sq_cocompact hd 1).mono_left atTop_le_cocompact
  have key := hmono.ge_of_tendsto (((intervalIntegral_tendsto_integral_Ioi α
    (integrable_exp_neg_mul_sq (by positivity)).integrableOn tendsto_id).const_mul _).add
    (tendsto_finsetSum _ fun j _ => (hzero (mul_pos (hb j) (by positivity))).const_mul _)) α
  --> key : G α ≤ 2 * α / √π * ∫ (x : ℝ) in Ioi α, rexp (-‖r‖ ^ 2 * x ^ 2) ∂volume + ∑ c, u c * 0
  refine le_of_mul_le_mul_left (le_of_eq_of_le ?_ (key.trans_eq ?_)) hα
  --> ⊢ α * (gaussianSum hb u) r = G α
  · simp [G, c, gaussianSum_apply, dotProduct, Finset.mul_sum, mul_assoc, hα.ne', mul_left_comm α]
  --> ⊢ 2 * α / √π * ∫ (x : ℝ) in Ioi α, rexp (-‖r‖ ^ 2 * x ^ 2) ∂volume + ∑ c, u c * 0 = α * screened α r
  · simp [coulombPart, mul_comm (‖r‖ ^ 2), field]

/-! ### Moving along a line -/

variable (a b) in
/-- With these weights, the Hamiltonian `κ T + ∑ u` may decrease at the rate `dκ T + ∑ du`. -/
structure Move (dκ : ℝ) (du : ν → ℝ) (κ : ℝ) (u : ν → ℝ) (f₀ f₁ f₃ : ι → ℝ) : Prop where
  pos : 0 < κ
  cubic q : IsCubic (spectrumSum a f₀ q) (spectrumSum a f₁ q) (κ * spectrumSum a f₃ q)
  /-- The kinetic energy that we give up covers the Doppler term of the third moment. -/
  kinetic : κ * ∑ i, 30 * a i ^ 2 * f₃ i ≤ dκ
  /-- At each `x = r²`, the potential that we give up covers the zeroth moment and the restoring
  force. -/
  potential : ∀ x ≥ 0, (f₀ ⬝ᵥ fun i => exp (-a i * x)) +
    (u ⬝ᵥ fun j => f₃ ⬝ᵥ fun i => gaussianCurvature (a i) (b j) x) ≤ du ⬝ᵥ fun j => exp (-b j * x)

namespace Move

variable {ρ dκ κ κ' s E : ℝ} {du u u' : ν → ℝ} {f₀ f₁ f₃ f₀' f₁' : ι → ℝ} {B : Bulk ρ}

/-- For a fixed `f₃`, the conditions are convex in the Hamiltonian and the other weights. -/
theorem convex (h : Move a b dκ du κ u f₀ f₁ f₃) (h' : Move a b dκ du κ' u' f₀' f₁' f₃) (hs : 0 < s)
    (ht : 0 ≤ 1 - s) :
    Move a b dκ du (s * κ + (1 - s) * κ') (s • u + (1 - s) • u')
      (s • f₀ + (1 - s) • f₀') (s • f₁ + (1 - s) • f₁') f₃ where
  pos := by linear_combination s * h.pos + (1 - s) * h'.pos
  cubic q := by simpa [spectrumSum, add_mul, mul_assoc] using (h.cubic q).convex (h'.cubic q) hs ht
  kinetic := by linear_combination s * h.kinetic + (1 - s) * h'.kinetic
  potential x hx := by
    --> ⊢ (((s • f₀ + (1 - s) • f₀') ⬝ᵥ fun i => rexp (-a i * x)) + (s • u + (1 - s) • u') ⬝ᵥ fun j => f₃ ⬝ᵥ fun i => gaussianCurvature (a i) (b j) x) ≤ du ⬝ᵥ fun j => rexp (-b j * x)
    simp only [add_dotProduct, smul_dotProduct, smul_eq_mul]
    --> ⊢ ((s * f₀ ⬝ᵥ fun i => rexp (-a i * x)) + (1 - s) * f₀' ⬝ᵥ fun i => rexp (-a i * x)) + ((s * u ⬝ᵥ …) + (1 - s) * u' ⬝ᵥ fun j => f₃ ⬝ᵥ fun i => gaussianCurvature (a i) (b j) x) ≤ du ⬝ᵥ fun j => rexp (-b j * x)
    linear_combination s * h.potential x hx + (1 - s) * h'.potential x hx

variable (ha : ∀ i, 0 < a i) {hb : ∀ j, 0 < b j}
include ha

/-- A step of length `s`. -/
theorem step (h : Move a b dκ du κ u f₀ f₁ f₃) (hs : 0 < s)
    (hE : Bounds B (κ - s * dκ) (gaussianSum hb (u - s • du)) E) :
    Bounds B κ (gaussianSum hb u) (E + gaussianGain ρ a κ (s • f₀) (s • f₁) (s • f₃)) := by
  have hw := isRadialWeight_spectrumSum ha
  --> hw : ∀ (f : ι → ℝ), IsRadialWeight (spectrumSum a f)
  rw [← gain_spectrumSum ha]
  --> ⊢ Bounds B κ (gaussianSum hb u) (E + gain ρ κ (spectrumSum a (s • f₀)) (spectrumSum a (s • f₁)) (spectrumSum a (s • f₃)))
  refine hE.step h.pos (even_gaussianSum hb u) ⟨hw _, hw _, hw _, fun q => ?_⟩
    (cosTransform_spectrumSum ha _ ▸ (hasIntegral_gaussianSum ha _).integrable) ?_ fun r => ?_
  --> q : Space
  --> ⊢ IsCubic (spectrumSum a (s • f₀) q) (spectrumSum a (s • f₁) q) (κ * spectrumSum a (s • f₃) q)
  · simpa [spectrumSum, mul_left_comm κ] using (h.cubic q).const_mul hs
  --> ⊢ κ - s * dκ ≤ κ * (1 - (∫ (q : Space), spectrumSum a (s • f₃) q * ‖q‖ ^ 4) / 2)
  · rw [integral_spectrumSum_mul_norm_pow ha _ 2,
      Finset.sum_congr rfl (g := fun i => 2 * s * (30 * a i ^ 2 * f₃ i))
        fun i _ => by simp [Finset.prod_range_succ]; ring, ← Finset.mul_sum]
    --> ⊢ κ - s * dκ ≤ κ * (1 - (2 * s * ∑ i, 30 * a i ^ 2 * f₃ i) / 2)
    linear_combination s * h.kinetic
  --> r : Space
  --> ⊢ (gaussianSum hb (u - s • du)) r + cosTransform (spectrumSum a (s • f₀)) r + curvature (gaussianSum hb u) (spectrumSum a (s • f₃)) r ≤ (gaussianSum hb u) r
  · simp only [cosTransform_spectrumSum ha, curvature_gaussianSum ha, gaussianSum_apply,
      sub_dotProduct, smul_dotProduct]
    --> ⊢ ((u ⬝ᵥ fun j => rexp (-b j * ‖r‖ ^ 2)) - s • (du ⬝ᵥ fun j => rexp (-b j * ‖r‖ ^ 2)) + s • (f₀ ⬝ᵥ fun j => rexp (-a j * ‖r‖ ^ 2)) + u ⬝ᵥ fun j => s • (f₃ ⬝ᵥ fun i => gaussianCurvature (a i) (b j) (‖r‖ ^ 2))) ≤ u ⬝ᵥ fun j => rexp (-b j * ‖r‖ ^ 2)
    rw [← Pi.smul_def, dotProduct_smul]
    --> ⊢ … + s • (u ⬝ᵥ fun j => f₃ ⬝ᵥ …) ≤ u ⬝ᵥ fun j => rexp (-b j * ‖r‖ ^ 2)
    simp only [smul_eq_mul]
    --> ⊢ (((… - s * du ⬝ᵥ fun j => rexp (-b j * ‖r‖ ^ 2)) + s * f₀ ⬝ᵥ fun j => rexp (-a j * ‖r‖ ^ 2)) + s * u ⬝ᵥ …) ≤ u ⬝ᵥ fun j => rexp (-b j * ‖r‖ ^ 2)
    linear_combination s * h.potential _ (sq_nonneg ‖r‖)

/-- **The flow along a straight line** gains the mean of the gains at its ends. -/
theorem side (h : Move a b (κ - κ') (u - u') κ u f₀ f₁ f₃)
    (h' : Move a b (κ - κ') (u - u') κ' u' f₀' f₁' f₃) (hE : Bounds B κ' (gaussianSum hb u') E) :
    Bounds B κ (gaussianSum hb u)
      (E + (gaussianGain ρ a κ f₀ f₁ f₃ + gaussianGain ρ a κ' f₀' f₁' f₃) / 2) := by
  set g := gaussianGain ρ a κ f₀ f₁ f₃
  --> ⊢ Bounds B κ (gaussianSum hb u) (E + (g + gaussianGain ρ a κ' f₀' f₁' f₃) / 2)
  set g' := gaussianGain ρ a κ' f₀' f₁' f₃
  -- With `k` steps of length `d` we get as far as `s`, since the gain is linear along the line.
  --> ⊢ Bounds B κ (gaussianSum hb u) (E + (g + g') / 2)
  have steps {d : ℝ} (hd : 0 < d) (k : ℕ) :
      ∀ s ≤ 1, s = k * d → Bounds B (s * κ + (1 - s) * κ')
        (gaussianSum hb (s • u + (1 - s) • u')) (E + (s * g' + s * (s + d) / 2 * (g - g'))) := by
    induction k with
    --> ⊢ ∀ s ≤ 1, s = ↑0 * d → …
    | zero => simpa +contextual using fun _ _ _ => hE
    | succ k ih =>
      --> ih : ∀ s ≤ 1, s = ↑k * d → Bounds B (s * κ + (1 - s) * κ') (gaussianSum hb (s • u + (1 - s) • u')) (E + (s * g' + s * (s + d) / 2 * (g - g')))
      --> ⊢ ∀ s ≤ 1, s = ↑(k + 1) * d → …
      intro s hs hk
      --> s : ℝ;  hs : s ≤ 1;  hk : s = ↑(k + 1) * d
      have ih := ih (s - d) (by linarith) (by rw [hk]; push_cast; /-> ⊢ (↑k + 1) * d - d = ↑k * d -/ ring)
      --> ih : Bounds B ((s - d) * κ + (1 - (s - d)) * κ') (gaussianSum hb ((s - d) • u + (1 - (s - d)) • u')) (E + ((s - d) * g' + (s - d) * (s - d + d) / 2 * (g - g')))
      rw [show (s - d) * κ + _ = s * κ + (1 - s) * κ' - d * (κ - κ') by ring,
        show (s - d) • u + _ = s • u + (1 - s) • u' - d • (u - u') by module] at ih
      --> ih : Bounds B (s * κ + (1 - s) * κ' - d * (κ - κ')) (gaussianSum hb (s • u + (1 - s) • u' - d • (u - u'))) …
      convert (h.convex h' (by rw [hk]; positivity) (sub_nonneg.2 hs)).step ha hd ih using 1
      --> ⊢ E + … = E + ((s - d) * g' + (s - d) * (s - d + d) / 2 * (g - g')) + gaussianGain ρ a (s * κ + (1 - s) * κ') (d • (s • f₀ + (1 - s) • f₀')) (d • (s • f₁ + (1 - s) • f₁')) (d • f₃)
      simp only [g, g', gaussianGain, add_assoc E, Finset.mul_sum, ← Finset.sum_add_distrib,
        ← Finset.sum_sub_distrib, Pi.add_apply, Pi.smul_apply, smul_eq_mul]
      exact congrArg _ (Finset.sum_congr rfl fun i _ => by ring)
  -- Now we let the steps shrink.
  refine .of_forall_lt fun c hc => ?_
  --> c : ℝ;  hc : c < E + (g + g') / 2  ⊢ ∃ c_1 ≥ c, Bounds B κ (gaussianSum hb u) c_1
  obtain ⟨n, hn, close⟩ := ((eventually_gt_atTop 0).and
    ((tendsto_const_div_atTop_nhds_zero_nat ((g - g') / 2)).eventually_const_le
      (sub_neg.2 hc))).exists
  --> n : ℕ;  hn : 0 < n;  close : c - (E + (g + g') / 2) ≤ (g - g') / 2 / ↑n
  have whole := steps (d := (n : ℝ)⁻¹) (by positivity) n 1 le_rfl (by field)
  --> whole : Bounds B (1 * κ + (1 - 1) * κ') (gaussianSum hb (1 • u + (1 - 1) • u')) (E + (1 * g' + 1 * (1 + (↑n)⁻¹) / 2 * (g - g')))
  simp only [one_mul, one_smul, sub_self, zero_mul, zero_smul, add_zero] at whole
  --> whole : Bounds B κ (gaussianSum hb u) (E + (g' + (1 + (↑n)⁻¹) / 2 * (g - g')))
  exact ⟨_, by linear_combination close, whole⟩

end Move

end Jellium.SumRule

end

end Jellium.Lower.SumRule.Path

section Jellium.Lower.SumRule.Taylor

/-!
# Taylor models for sums of exponentials

We must check inequalities between sums of terms `(p₀ + p₁ x) exp (-a x)` for all `x ≥ 0`.
The terms cancel to many digits, so plain interval arithmetic would be hopeless. Instead we divide
the half-line into cells, in which each term is close to a polynomial. The polynomials cancel
exactly, and only their tiny errors add up.

A *model* is a sequence `p`, whose entry 0 bounds the error, and whose other entries are the
coefficients. Their variable `θ` runs from 0 to 1 across the cell. The definitions here unfold to
those of Models.py.

## Main statements

* `exists_cell` and `InCell.encloses`: every `x` lies in a cell, where each term has its model.
* `Encloses.add` and `Encloses.mul` combine models, and `Encloses.nonneg` reads off a sign.
-/

open Finset Real
open scoped Nat Shortcuts

noncomputable section

namespace Jellium.SumRule

/-! ### The arithmetic of models -/

/-- `y` is within `p 0` of `p 1 + p 2 * θ + ⋯`, a polynomial with `n` terms. -/
def Encloses (n : ℕ) (θ y : ℝ) (p : ℕ → ℝ) : Prop := |y - ∑ k ∈ range n, p (k + 1) * θ ^ k| ≤ p 0

/-- A partial sum of the coefficients, less the error. -/
def low (p : ℕ → ℝ) (k : ℕ) : ℝ := ∑ l ∈ range (k + 1), p (l + 1) - p 0

variable {n : ℕ} {θ x y z s h a : ℝ} {p q : ℕ → ℝ}

/-- **Abel's inequality.** On `[0, 1]`, a polynomial is at least the smallest partial sum of its
coefficients. -/
theorem exists_partialSum_le (hθ : θ ∈ Set.Icc 0 1) (n : ℕ) (p : ℕ → ℝ) :
    ∃ k < n + 1, ∑ l ∈ range (k + 1), p l ≤ ∑ l ∈ range (n + 1), p l * θ ^ l := by
  induction n generalizing p with
  --> ⊢ ∃ k < 0 + 1, ∑ l ∈ range (k + 1), p l ≤ ∑ l ∈ range (0 + 1), p l * θ ^ l
  | zero => simp
  | succ n ih =>
    --> ih : ∀ (p : ℕ → ℝ), ∃ k < n + 1, ∑ l ∈ range (k + 1), p l ≤ ∑ l ∈ range (n + 1), p l * θ ^ l
    --> ⊢ ∃ k < n + 1 + 1, ∑ l ∈ range (k + 1), p l ≤ ∑ l ∈ range (n + 1 + 1), p l * θ ^ l
    obtain ⟨k, hk, h⟩ := ih fun l => p (l + 1)
    --> k : ℕ;  hk : k < n + 1;  h : ∑ l ∈ range (k + 1), p (l + 1) ≤ ∑ l ∈ range (n + 1), p (l + 1) * θ ^ l
    simp only [sum_range_succ' _ (n + 1), pow_succ, ← mul_assoc, ← sum_mul]
    --> ⊢ ∃ k < n + 1 + 1, ∑ l ∈ range (k + 1), p l ≤ (∑ i ∈ range (n + 1), p (i + 1) * θ ^ i) * θ + p 0 * θ ^ 0
    obtain h0 | h0 := le_total 0 (∑ l ∈ range (n + 1), p (l + 1) * θ ^ l)
    --> h0 : 0 ≤ ∑ l ∈ range (n + 1), p (l + 1) * θ ^ l
    · exact ⟨0, by lia, by simpa using mul_nonneg h0 hθ.1⟩
    --> h0 : ∑ l ∈ range (n + 1), p (l + 1) * θ ^ l ≤ 0
    · exact ⟨k + 1, by lia, by rw [sum_range_succ']; /-> ⊢ ∑ k ∈ range (k + 1), p (k + 1) + p 0 ≤ (∑ i ∈ range (n + 1), p (i + 1) * θ ^ i) * θ + p 0 * θ ^ 0 -/ nlinarith [hθ.2]⟩

namespace Encloses

theorem congr (h : Encloses n θ y p) (hy : y = z) : Encloses n θ z p := hy ▸ h

theorem add (hp : Encloses n θ y p) (hq : Encloses n θ z q) :
    Encloses n θ (y + z) fun k => p k + q k := by
  simp only [Encloses, add_mul, sum_add_distrib, add_sub_add_comm]
  --> ⊢ |y - ∑ x ∈ range n, p (x + 1) * θ ^ x + (z - ∑ x ∈ range n, q (x + 1) * θ ^ x)| ≤ p 0 + q 0
  exact (abs_add_le ..).trans (add_le_add hp hq)

theorem const_mul (hp : Encloses n θ y p) (c : ℝ) :
    Encloses n θ (c * y) fun k => (if k = 0 then |c| else c) * p k := by
  simpa [Encloses, mul_assoc, ← mul_sum, ← mul_sub] using
    mul_le_mul_of_nonneg_left hp (abs_nonneg c)

theorem sum {m : ℕ} {y : Fin m → ℝ} {p : ℕ → ℕ → ℝ} (h : ∀ i : Fin m, Encloses n θ (y i) (p i)) :
    Encloses n θ (∑ i, y i) fun k => ∑ i ∈ range m, p i k := by
  simp only [Encloses, sum_range (n := m), sum_mul]
  --> ⊢ |∑ i, y i - ∑ x ∈ range n, ∑ i, p (↑i) (x + 1) * θ ^ x| ≤ ∑ i, p (↑i) 0
  rw [sum_comm, ← sum_sub_distrib]
  --> ⊢ |∑ x, (y x - ∑ x_1 ∈ range n, p (↑x) (x_1 + 1) * θ ^ x_1)| ≤ ∑ i, p (↑i) 0
  exact (abs_sum_le_sum_abs ..).trans (sum_le_sum fun i _ => h i)

theorem exists_low_le (h : Encloses (n + 1) θ y p) (hθ : θ ∈ Set.Icc 0 1) :
    ∃ k < n + 1, low p k ≤ y :=
  (exists_partialSum_le hθ n fun l => p (l + 1)).imp fun k hk =>
    ⟨hk.1, by rw [low]; /-> ⊢ ∑ l ∈ range (k + 1), p (l + 1) - p 0 ≤ y -/ linarith [neg_le_of_abs_le h]⟩

theorem nonneg (h : Encloses (n + 1) θ y p) (hθ : θ ∈ Set.Icc 0 1) (hp : ∀ k < n + 1, 0 ≤ low p k) :
    0 ≤ y :=
  have ⟨k, hk, h⟩ := h.exists_low_le hθ
  (hp k hk).trans h

theorem pos (h : Encloses (n + 1) θ y p) (hθ : θ ∈ Set.Icc 0 1) (hp : ∀ k < n + 1, 0 < low p k) :
    0 < y :=
  have ⟨k, hk, h⟩ := h.exists_low_le hθ
  (hp k hk).trans_le h

end Encloses

/-- Where the product of entries `i` and `j` goes. Terms of too high a degree count as errors. -/
def slot (n i j : ℕ) : ℕ := if i = 0 ∨ j = 0 ∨ n + 1 < i + j then 0 else i + j - 1

/-- The error is one more term, with an unknown factor between `-1` and `1`. -/
theorem Encloses.exists_eq_sum (h : Encloses n θ y p) (hθ : θ ∈ Set.Icc 0 1) :
    ∃ t : ℕ → ℝ,
      (∀ i, |t i| ≤ 1) ∧ (∀ i, t (i + 1) = θ ^ i) ∧ y = ∑ i : Fin (n + 1), p i * t i := by
  refine ⟨fun | 0 => (y - ∑ k ∈ range n, p (k + 1) * θ ^ k) / p 0 | i + 1 => θ ^ i, ?_,
    fun _ => rfl, ?_⟩
  --> ⊢ ∀ (i : ℕ), |(fun x => match x with | 0 => (y - ∑ k ∈ range n, p (k + 1) * θ ^ k) / p 0 | i.succ => θ ^ i) i| ≤ 1
  · rintro (_ | i)
    --> ⊢ |(fun x => match x with | 0 => (y - ∑ k ∈ range n, p (k + 1) * θ ^ k) / p 0 | i.succ => θ ^ i) 0| ≤ 1
    · exact (abs_div ..).trans_le (div_le_one_of_le₀ (h.trans (le_abs_self _)) (abs_nonneg _))
    --> i : ℕ
    --> ⊢ |(fun x => match x with | 0 => (y - ∑ k ∈ range n, p (k + 1) * θ ^ k) / p 0 | i.succ => θ ^ i) (i + 1)| ≤ 1
    · exact (abs_of_nonneg (pow_nonneg hθ.1 i)).trans_le (pow_le_one₀ hθ.1 hθ.2)
  --> ⊢ y = ∑ i, p ↑i * (fun x => match x with | 0 => (y - ∑ k ∈ range n, p (k + 1) * θ ^ k) / p 0 | i.succ => θ ^ i) ↑i
  · simp only [Fin.sum_univ_succ, Fin.val_zero, Fin.val_succ]
    --> ⊢ y = p 0 * ((y - ∑ k ∈ range n, p (k + 1) * θ ^ k) / p 0) + ∑ x, p (↑x + 1) * θ ^ ↑x
    rw [mul_div_cancel_of_imp' fun h0 => abs_nonpos_iff.1 (h.trans h0.le), sum_range,
      sub_add_cancel]

/-- The product of two Taylor models. -/
theorem Encloses.mul (hp : Encloses n θ y p) (hq : Encloses n θ z q) (hθ : θ ∈ Set.Icc 0 1) :
    Encloses n θ (y * z) fun k => ∑ i ∈ range (n + 1), ∑ j ∈ range (n + 1),
      if slot n i j = k then if k = 0 then |p i * q j| else p i * q j else 0 := by
  -- Treat both errors as terms, and enclose each product of two terms by itself.
  obtain ⟨s, hs, hs', rfl⟩ := hp.exists_eq_sum hθ
  --> s : ℕ → ℝ;  hs : ∀ (i : ℕ), |s i| ≤ 1;  hs' : ∀ (i : ℕ), s (i + 1) = θ ^ i
  --> hp : Encloses n θ (∑ i, p ↑i * s ↑i) p  ⊢ Encloses n θ ((∑ i, p ↑i * s ↑i) * z) …
  obtain ⟨t, ht, ht', rfl⟩ := hq.exists_eq_sum hθ
  --> t : ℕ → ℝ;  ht : ∀ (i : ℕ), |t i| ≤ 1;  ht' : ∀ (i : ℕ), t (i + 1) = θ ^ i
  --> hq : Encloses n θ (∑ i, q ↑i * t ↑i) q  ⊢ Encloses n θ ((∑ i, p ↑i * s ↑i) * ∑ i, q ↑i * t ↑i) …
  rw [sum_mul_sum]
  --> ⊢ Encloses n θ (∑ i, ∑ j, p ↑i * s ↑i * (q ↑j * t ↑j)) …
  refine .sum fun i => .sum fun j => ?_
  --> i j : Fin (n + 1)
  --> ⊢ Encloses n θ (p ↑i * s ↑i * (q ↑j * t ↑j)) fun k => if slot n ↑i ↑j = k then if k = 0 then |p ↑i * q ↑j| else p ↑i * q ↑j else 0
  generalize i.1 = i, j.1 = j
  --> i j : ℕ
  --> ⊢ Encloses n θ (p i * s i * (q j * t j)) fun k => if slot n i j = k then if k = 0 then |p i * q j| else p i * q j else 0
  rw [mul_mul_mul_comm, Encloses, slot]
  --> ⊢ |p i * q j * (s i * t j) - ∑ k ∈ range n, (if (if i = 0 ∨ j = 0 ∨ n + 1 < i + j then 0 else i + j - 1) = k + 1 then if k + 1 = 0 then |p i * q j| else p i * q j else 0) * θ ^ k| ≤ if (if i = 0 ∨ j = 0 ∨ n + 1 < i + j then 0 else i + j - 1) = 0 then if 0 = 0 then |p i * q j| else p i * q j else 0
  by_cases h : i = 0 ∨ j = 0 ∨ n + 1 < i + j
  --> h : i = 0 ∨ j = 0 ∨ n + 1 < i + j
  · simpa [h] using mul_le_of_le_one_right (abs_nonneg (p i * q j))
      ((mul_le_of_le_one_left (abs_nonneg _) (hs i)).trans (ht j))
  --> h : ¬(i = 0 ∨ j = 0 ∨ n + 1 < i + j)
  · obtain ⟨i, j, rfl, rfl⟩ : ∃ a b, i = a + 1 ∧ j = b + 1 := ⟨i - 1, j - 1, by lia⟩
    rw [ite_eq_right h, show i + 1 + (j + 1) - 1 = i + j + 1 by lia]
    --> ⊢ |p (i + 1) * q (j + 1) * (s (i + 1) * t (j + 1)) - ∑ k ∈ range n, (if i + j + 1 = k + 1 then if k + 1 = 0 then |p (i + 1) * q (j + 1)| else p (i + 1) * q (j + 1) else 0) * θ ^ k| ≤ if i + j + 1 = 0 then if 0 = 0 then |p (i + 1) * q (j + 1)| else p (i + 1) * q (j + 1) else 0
    simp [hs', ht', pow_add, show i + j < n by lia]

/-! ### The model of one term -/

/-- The coefficient of `θ ^ k` in `θ ^ l` times `n` terms of the series for `exp (-z θ)`. -/
def series (n : ℕ) (z : ℝ) (l k : ℕ) : ℝ :=
  if l ≤ k ∧ k < l + n then (-z) ^ (k - l) / (k - l)! else 0

/-- The model of `(p₀ + p₁ x) exp (-a x)` for `x` from `s` to `s + h`. If `h = 0`, it is
for all `x ≥ s`. -/
def model (n : ℕ) (s h a p₀ p₁ : ℝ) (k : ℕ) : ℝ :=
  exp (-a * s) *
    if k = 0 then (|p₀| + |p₁| * (s + h)) * if h = 0 ∧ 0 < a then 1 else (a * h) ^ n / n !
    else (p₀ + p₁ * s) * series n (a * h) 0 (k - 1) + p₁ * h * series n (a * h) 1 (k - 1)

/-- `series` lists the coefficients of a shifted exponential series. -/
theorem sum_series (z θ : ℝ) {l m : ℕ} (hl : n ≤ m - l) :
    ∑ k ∈ range m, series n z l k * θ ^ k = θ ^ l * ∑ k ∈ range n, (-(z * θ)) ^ k / k ! := by
  simp only [series, ite_mul, zero_mul, ← mem_Ico, sum_ite_mem]
  --> ⊢ ∑ i ∈ range m ∩ Ico l (l + n), (-z) ^ (i - l) / ↑(i - l)! * θ ^ i = …
  rw [inter_eq_right.2 (by grind), sum_Ico_eq_sum_range, mul_sum]
  --> ⊢ ∑ k ∈ range (l + n - l), (-z) ^ (l + k - l) / ↑(l + k - l)! * θ ^ (l + k) = ∑ i ∈ range n, θ ^ l * ((-(z * θ)) ^ i / ↑i !)
  simp only [Nat.add_sub_cancel_left]
  --> ⊢ ∑ x ∈ range n, (-z) ^ x / ↑x ! * θ ^ (l + x) = ∑ i ∈ range n, θ ^ l * ((-(z * θ)) ^ i / ↑i !)
  exact sum_congr rfl fun k _ => by ring

variable (p₀ p₁ : ℝ)

theorem sum_model :
    ∑ k ∈ range (n + 1), model n s h a p₀ p₁ (k + 1) * θ ^ k =
      exp (-a * s) * (p₀ + p₁ * (s + h * θ)) * ∑ k ∈ range n, (-(a * h * θ)) ^ k / k ! := by
  simp (disch := omega) only [model, Nat.succ_ne_zero, ite_false, Nat.add_sub_cancel,
    mul_assoc _ _ (θ ^ _), add_mul _ _ (θ ^ _), ← mul_sum, sum_add_distrib, sum_series]
  --> ⊢ rexp (-a * s) * ((p₀ + p₁ * s) * (θ ^ 0 * …) + p₁ * h * (θ ^ 1 * ∑ k ∈ range n, (-(a * h * θ)) ^ k / ↑k !)) = rexp (-a * s) * (p₀ + p₁ * (s + h * θ)) * ∑ k ∈ range n, (-(a * h * θ)) ^ k / ↑k !
  ring

/-- Taylor's theorem on a cell of width `h`, with an explicit remainder. -/
theorem encloses_model (hθ : θ ∈ Set.Icc 0 1) (hh : 0 < h) (ha : 0 ≤ a) (h0 : 0 ≤ x)
    (hx : x = s + h * θ) :
    Encloses (n + 1) θ ((p₀ + p₁ * x) * exp (-a * x)) (model n s h a p₀ p₁) := by
  obtain ⟨hθ0, hθ1⟩ := hθ
  --> hθ0 : 0 ≤ θ;  hθ1 : θ ≤ 1
  have hle : x ≤ s + h := by nlinarith
  have := h0.trans hle
  --> this : 0 ≤ s + h
  rw [Encloses, sum_model, ← hx, show -a * x = -a * s + -(a * h * θ) by rw [hx]; ring, exp_add,
    ← mul_assoc, mul_comm _ (exp (-a * s)), ← mul_sub, abs_mul, abs_mul, abs_exp, mul_assoc, model,
    ite_eq_left rfl, ite_eq_right (by simp [hh.ne'])]
  --> ⊢ rexp (-a * s) * (|p₀ + p₁ * x| * |rexp (-(a * h * θ)) - ∑ k ∈ range n, (-(a * h * θ)) ^ k / ↑k !|) ≤ rexp (-a * s) * ((|p₀| + |p₁| * (s + h)) * ((a * h) ^ n / ↑n !))
  gcongr _ * (?_ * ?_)
  --> ⊢ |p₀ + p₁ * x| ≤ |p₀| + |p₁| * (s + h)
  · grw [abs_add_le, abs_mul, abs_of_nonneg h0, ← hle]
  --> ⊢ |rexp (-(a * h * θ)) - ∑ k ∈ range n, (-(a * h * θ)) ^ k / ↑k !| ≤ (a * h) ^ n / ↑n !
  · grw [abs_exp_neg_sub_sum_le n (by positivity), hθ1, mul_one]

/-- Beyond its maximum, `x ^ m * exp (-a x)` decreases. -/
theorem pow_mul_exp_le (hs : 0 < s) (hx : s ≤ x) {m : ℕ} (h : m ≤ a * s) :
    x ^ m * exp (-a * x) ≤ s ^ m * exp (-a * s) := by
  obtain ⟨t, ht, rfl⟩ : ∃ t ≥ 0, x = s * (t + 1) :=
    ⟨(x - s) / s, div_nonneg (sub_nonneg.2 hx) hs.le, by field⟩
  --> ⊢ (s * (t + 1)) ^ m * rexp (-a * (s * (t + 1))) ≤ s ^ m * rexp (-a * s)
  calc _ ≤ (s * exp t) ^ m * exp (-a * (s * (t + 1))) := by grw [← add_one_le_exp t]
    _ ≤ _ := by
      rw [mul_pow, mul_assoc, ← exp_nat_mul, ← exp_add]
      --> ⊢ s ^ m * rexp (↑m * t + -a * (s * (t + 1))) ≤ s ^ m * rexp (-a * s)
      gcongr _ * exp ?_
      --> ⊢ ↑m * t + -a * (s * (t + 1)) ≤ -a * s
      linear_combination t * h

theorem abs_mul_sub_le (hs : 0 < s) (hx : s ≤ x) (p : ℝ) (m : ℕ) (h : p = 0 ∨ m ≤ a * s) :
    |p * (x ^ m * exp (-a * x) - s ^ m * exp (-a * s))| ≤ |p| * (s ^ m * exp (-a * s)) := by
  obtain rfl | h := h
  --> ⊢ |0 * (x ^ m * rexp (-a * x) - s ^ m * rexp (-a * s))| ≤ |0| * (s ^ m * rexp (-a * s))
  · simp
  --> h : ↑m ≤ a * s
  have := hs.trans_le hx
  --> this : 0 < x
  grw [abs_mul,
    abs_sub_le_of_nonneg_of_le (by positivity) (pow_mul_exp_le hs hx h) (by positivity) le_rfl]

/-- The last cell reaches to infinity. There each term decreases, so its size at the start bounds
it. -/
theorem encloses_model_tail (hn : 0 < n) (hs : 0 < s) (hx : s ≤ x) (ha : 0 ≤ a)
    (h : p₁ = 0 ∨ 1 ≤ a * s) :
    Encloses (n + 1) 0 ((p₀ + p₁ * x) * exp (-a * x)) (model n s 0 a p₀ p₁) := by
  obtain ⟨n, rfl⟩ := Nat.exists_eq_add_one.2 hn
  --> hn : 0 < n + 1  ⊢ Encloses (n + 1 + 1) 0 ((p₀ + p₁ * x) * rexp (-a * x)) (model (n + 1) s 0 a p₀ p₁)
  rw [Encloses, sum_model]
  --> ⊢ |(p₀ + p₁ * x) * rexp (-a * x) - rexp (-a * s) * (p₀ + p₁ * (s + 0 * 0)) * ∑ k ∈ range (n + 1), (-(a * 0 * 0)) ^ k / ↑k !| ≤ model (n + 1) s 0 a p₀ p₁ 0
  obtain rfl | ha := ha.eq_or_lt
  --> ha : 0 ≤ 0;  h : p₁ = 0 ∨ 1 ≤ 0 * s
  --> ⊢ |(p₀ + p₁ * x) * rexp (-0 * x) - rexp (-0 * s) * (p₀ + p₁ * (s + 0 * 0)) * ∑ k ∈ range (n + 1), (-(0 * 0 * 0)) ^ k / ↑k !| ≤ model (n + 1) s 0 0 p₀ p₁ 0
  · obtain rfl := h.resolve_right (by simp)
    --> h : 0 = 0 ∨ 1 ≤ 0 * s
    --> ⊢ |(p₀ + 0 * x) * rexp (-0 * x) - rexp (-0 * s) * (p₀ + 0 * (s + 0 * 0)) * …| ≤ model (n + 1) s 0 0 p₀ 0 0
    simp [model, sum_range_succ']
  --> ha : 0 < a
  have key := abs_mul_sub_le (a := a) hs hx
  --> key : ∀ (p : ℝ) (m : ℕ), p = 0 ∨ ↑m ≤ a * s → |p * (x ^ m * rexp (-a * x) - s ^ m * rexp (-a * s))| ≤ |p| * (s ^ m * rexp (-a * s))
  refine le_of_eq_of_le (congrArg _ ?_) (((abs_add_le ..).trans
    (add_le_add (key p₀ 0 (.inr (by push_cast; positivity))) (key p₁ 1 (by grind)))).trans_eq ?_)
  --> ⊢ … = p₀ * (x ^ 0 * rexp (-a * x) - s ^ 0 * rexp (-a * s)) + p₁ * (x ^ 1 * rexp (-a * x) - s ^ 1 * rexp (-a * s))
  all_goals
    simp [model, sum_range_succ', ha]
    ring

/-! ### Covering the half-line -/

/-- The points `g` divide the half-line into `m` cells and an infinite one, and the models have the
order `n`. -/
def IsGrid (n : ℕ) (g : ℕ → ℝ) (m : ℕ) : Prop := 0 < n ∧ g 0 = 0 ∧ 0 < g m ∧ g (m + 1) = g m

/-- `x` lies in the infinite cell, or a fraction `θ` of the way through a finite cell `c`. -/
def InCell (n : ℕ) (g : ℕ → ℝ) (m c : ℕ) (θ x : ℝ) : Prop :=
  IsGrid n g m ∧ 0 ≤ x ∧ (c = m ∧ θ = 0 ∧ g m ≤ x ∨
    0 < g (c + 1) - g c ∧ θ ∈ Set.Icc 0 1 ∧ x = g c + (g (c + 1) - g c) * θ)

variable {g : ℕ → ℝ} {m c : ℕ} {p₀ p₁}

/-- The Taylor model is valid throughout its cell. -/
theorem InCell.encloses (H : InCell n g m c θ x) (ha : 0 ≤ a) (hp : p₁ = 0 ∨ 1 ≤ a * g m) :
    Encloses (n + 1) θ ((p₀ + p₁ * x) * exp (-a * x))
      (model n (g c) (g (c + 1) - g c) a p₀ p₁) := by
  obtain ⟨⟨hn, -, hpos, hlast⟩, h0, ⟨rfl, rfl, hx⟩ | ⟨hh, hθ, hx⟩⟩ := H
  --> hn : 0 < n;  h0 : 0 ≤ x;  hp : p₁ = 0 ∨ 1 ≤ a * g c;  hpos : 0 < g c;  hlast : g (c + 1) = g c
  --> hx : g c ≤ x
  --> ⊢ Encloses (n + 1) 0 ((p₀ + p₁ * x) * rexp (-a * x)) (model n (g c) (g (c + 1) - g c) a p₀ p₁)
  · rw [hlast, sub_self]
    --> ⊢ Encloses (n + 1) 0 ((p₀ + p₁ * x) * rexp (-a * x)) (model n (g c) 0 a p₀ p₁)
    exact encloses_model_tail _ _ hn hpos hx ha hp
  --> hn : 0 < n;  hpos : 0 < g m;  hlast : g (m + 1) = g m;  h0 : 0 ≤ x;  hh : 0 < g (c + 1) - g c
  --> hθ : θ ∈ Set.Icc 0 1;  hx : x = g c + (g (c + 1) - g c) * θ
  · exact encloses_model _ _ hθ hh ha h0 hx

protected theorem InCell.exp (H : InCell n g m c θ x) (ha : 0 ≤ a) :
    Encloses (n + 1) θ (y * exp (-a * x)) (model n (g c) (g (c + 1) - g c) a y 0) :=
  (H.encloses ha (.inl rfl)).congr (by simp)

/-- **Every `x ≥ 0` lies in a cell.** -/
theorem exists_cell (hg : IsGrid n g m) (hx : 0 ≤ x) :
    ∃ c < m + 1, ∃ θ ∈ Set.Icc 0 1, InCell n g m c θ x := by
  obtain h | h := le_or_gt (g m) x
  --> h : g m ≤ x
  · exact ⟨m, m.lt_succ_self, 0, by simp, hg, hx, .inl ⟨rfl, rfl, h⟩⟩
  --> h : x < g m
  obtain ⟨c, hc, hlow, hhigh⟩ : ∃ c < m, g c ≤ x ∧ x < g (c + 1) := by
    obtain ⟨-, h0, -⟩ := hg
    --> h0 : g 0 = 0
    induction m <;> grind
  have hh : 0 < g (c + 1) - g c := by linarith
  have hθ := unitInterval.div_mem (sub_nonneg.2 hlow) hh.le (by linarith)
  --> hθ : (x - g c) / (g (c + 1) - g c) ∈ unitInterval
  exact ⟨c, by lia, _, hθ, hg, hx, .inr ⟨hh, hθ, by field⟩⟩

end Jellium.SumRule

end

end Jellium.Lower.SumRule.Taylor

section Jellium.Lower.SumRule.Certificate

/-!
# The certificate of the flow

The numerics describe a polygon of Hamiltonians, with weights for both ends of every side. If their
assertions hold, any bound for the last Hamiltonian gives a bound for jellium (`Checks.le`).

Each proof finds the cell of a given point, encloses the terms there by their Taylor models, and
combines the models just as Flow.py does.
-/

open Finset Real Numerics
open scoped Shortcuts

noncomputable section

namespace Jellium.SumRule

/-- The assertions of Flow.py. Here `s` is a side of the polygon, `e` one of its ends, `c` a cell,
and `k` the index of a partial sum. -/
structure Checks : Prop where
  /-- Grid 0 is for `r²`, and grid 1 for `q²`. -/
  grid : ∀ g < 2, IsGrid (lo_grid_order g) (lo_grid g) (lo_grid_last g)
  /-- The exponents are in range, and every term is past its maximum in the infinite cell. -/
  ranges : lo_flow_kappa 0 = 1 ∧ 0 < lo_flow_screening ∧
    1 ≤ lo_flow_a 0 * lo_grid 0 (lo_grid_last 0) ∧ lo_flow_a 0 ≤ lo_flow_screening ^ 2 ∧
    (∀ i < lo_flow_weights, lo_flow_a 0 ≤ lo_flow_a i ∧ lo_flow_a i ≤ lo_flow_top) ∧
    ∀ j < lo_flow_terms, 1 ≤ (lo_flow_b j - lo_flow_screening ^ 2) * lo_grid 0 (lo_grid_last 0)
  /-- The first potential is below the screened one. -/
  start : ∀ c < lo_grid_cells 0, ∀ k < lo_model_length 0, 0 ≤ low (lo_flow_start c) k
  /-- Each side gives up enough of the potential. -/
  slack : ∀ s < lo_flow_sides, ∀ e < 2, ∀ c < lo_grid_cells 0, ∀ k < lo_model_length 0,
    0 ≤ low (lo_flow_slack c s e) k
  /-- The weights form nonnegative cubics. -/
  cubic : ∀ s < lo_flow_sides, ∀ e < 2, ∀ c < lo_grid_cells 1, ∀ k < lo_model_length 1,
    letI f n := low (lo_flow_cubic c s e n) k
    0 < f 0 ∧ 0 < f 2 ∧ 4 * (-f 1) ^ 3 ≤ 27 * f 0 ^ 2 * (lo_flow_kappa (s + e) * f 2)
  /-- Each side gives up enough of the kinetic energy. -/
  kinetic : ∀ s < lo_flow_sides, ∀ e < 2, 0 < lo_flow_kappa (s + e) ∧
    lo_flow_kappa (s + e) * ∑ i ∈ range lo_flow_weights, 30 * lo_flow_a i ^ 2 * lo_flow_f3 s i ≤
      lo_flow_kappa s - lo_flow_kappa (s + 1)

/-- The condition on the cubic is convex, so it is enough to check it on the partial sums. -/
theorem isCubic_of_encloses {n : ℕ} {θ κ f₀ f₁ f₃ : ℝ} {p₀ p₁ p₃ : ℕ → ℝ} (hθ : θ ∈ Set.Icc 0 1)
    (hκ : 0 < κ) (h₀ : Encloses (n + 1) θ f₀ p₀) (h₁ : Encloses (n + 1) θ f₁ p₁)
    (h₃ : Encloses (n + 1) θ f₃ p₃)
    (h : ∀ k < n + 1,
      0 < low p₀ k ∧ 0 < low p₃ k ∧ 4 * (-low p₁ k) ^ 3 ≤ 27 * low p₀ k ^ 2 * (κ * low p₃ k)) :
    IsCubic f₀ (-f₁) (κ * f₃) := by
  refine ⟨h₀.pos hθ (h · · |>.1), mul_pos hκ (h₃.pos hθ (h · · |>.2.1)), fun ω hω => ?_⟩
  --> ω : ℝ;  hω : ω ≥ 0  ⊢ -f₁ * ω ≤ f₀ + κ * f₃ * ω ^ 3
  obtain ⟨k, hk, hle⟩ := ((h₀.add (h₁.const_mul ω)).add (h₃.const_mul (κ * ω ^ 3))).exists_low_le hθ
  --> k : ℕ;  hk : k < n + 1
  --> hle : low (fun k => p₀ k + (if k = 0 then |ω| else ω) * p₁ k + (if k = 0 then |κ * ω ^ 3| else κ * ω ^ 3) * p₃ k) k ≤ f₀ + ω * f₁ + κ * ω ^ 3 * f₃
  obtain ⟨pos₀, pos₃, h⟩ := h k hk
  --> pos₀ : 0 < low p₀ k;  pos₃ : 0 < low p₃ k
  --> h : 4 * (-low p₁ k) ^ 3 ≤ 27 * low p₀ k ^ 2 * (κ * low p₃ k)
  have key := (IsCubic.of_discriminant pos₀ (mul_pos hκ pos₃) h).le ω hω
  --> key : -low p₁ k * ω ≤ low p₀ k + κ * low p₃ k * ω ^ 3
  simp only [low, abs_mul, abs_pow, abs_of_nonneg hω, abs_of_pos hκ, ite_self, sum_add_distrib,
    ← mul_sum] at hle key
  --> key : -(∑ l ∈ range (k + 1), p₁ (l + 1) - p₁ 0) * ω ≤ ∑ l ∈ range (k + 1), p₀ (l + 1) - p₀ 0 + κ * (∑ l ∈ range (k + 1), p₃ (l + 1) - p₃ 0) * ω ^ 3
  --> hle : ∑ x ∈ range (k + 1), p₀ (x + 1) + ω * ∑ i ∈ range (k + 1), p₁ (i + 1) + κ * ω ^ 3 * ∑ i ∈ range (k + 1), p₃ (i + 1) - (p₀ 0 + ω * p₁ 0 + κ * ω ^ 3 * p₃ 0) ≤ f₀ + ω * f₁ + κ * ω ^ 3 * f₃
  linarith

/-- The entries of an array that belong to the Gaussians of a weight. -/
abbrev weights (f : ℕ → ℝ) (i : Fin lo_flow_weights) : ℝ := f i

/-- The entries of an array that belong to the Gaussians of a potential. -/
abbrev terms (u : ℕ → ℝ) (j : Fin lo_flow_terms) : ℝ := u j

namespace Checks

variable (h : Checks) {s e : ℕ}
include h

/-- Faster decay is also fast enough for the models of the last cell. -/
theorem decays_of_le {y z : ℝ} (hy : 1 ≤ y * lo_grid 0 (lo_grid_last 0)) (hz : y ≤ z) :
    0 < z ∧ 1 ≤ z * lo_grid 0 (lo_grid_last 0) := by
  obtain ⟨-, -, hX, -⟩ := h.grid 0 two_pos
  --> hX : 0 < lo_grid 0 (lo_grid_last 0)
  grw [hz] at hy
  --> hy : 1 ≤ z * lo_grid 0 (lo_grid_last 0)
  exact ⟨pos_of_mul_pos_left (by linarith) hX.le, hy⟩

theorem decays_a (i : Fin lo_flow_weights) :
    0 < lo_flow_a i ∧ 1 ≤ lo_flow_a i * lo_grid 0 (lo_grid_last 0) :=
  have ⟨_, _, h0, _, ha, _⟩ := h.ranges
  h.decays_of_le h0 (ha i i.2).1

theorem decays_b (j : Fin lo_flow_terms) {y : ℝ} (hy : y ≤ lo_flow_screening ^ 2) :
    0 < lo_flow_b j - y ∧ 1 ≤ (lo_flow_b j - y) * lo_grid 0 (lo_grid_last 0) :=
  have ⟨_, _, _, _, _, hb⟩ := h.ranges
  h.decays_of_le (hb j j.2) (sub_le_sub le_rfl hy)

theorem a_pos (i) : 0 < weights lo_flow_a i := (h.decays_a i).1

theorem b_pos (j) : 0 < terms lo_flow_b j := sub_pos.1 (h.decays_b j (sq_nonneg _)).1

/-- The pair potential at a corner of the polygon. -/
def potential (s : ℕ) : Smooth Space := gaussianSum h.b_pos (terms (lo_flow_u s))

/-- The path starts below `erfc (α r) / r`, so a bound for its first corner gives one for
jellium. -/
theorem potential_le_screened : ∀ r ≠ 0, h.potential 0 r ≤ screened lo_flow_screening r := by
  refine gaussianSum_le_screened _ h.ranges.2.1 fun x hx => ?_
  --> x : ℝ;  hx : x ≥ 0
  --> ⊢ 0 ≤ 2 * lo_flow_screening / √π * rexp (-lo_flow_screening ^ 2 * x) + ∑ j, terms (lo_flow_u 0) j * (1 - 2 * terms lo_flow_b j * x) * rexp (-terms lo_flow_b j * x)
  obtain ⟨c, hc, θ, hθ, H⟩ := exists_cell (h.grid 0 two_pos) hx
  --> c : ℕ;  hc : c < lo_grid_last 0 + 1;  θ : ℝ;  hθ : θ ∈ Set.Icc 0 1
  --> H : InCell (lo_grid_order 0) (lo_grid 0) (lo_grid_last 0) c θ x
  have key : Encloses _ θ _ (lo_flow_start c) := (H.exp le_rfl).add
    (.sum fun j => H.encloses (h.decays_b j le_rfl).1.le (.inr (h.decays_b j le_rfl).2))
  --> key : Encloses (lo_grid_order 0 + 1) θ (2 * lo_flow_screening / √π * rexp (-0 * x) + ∑ i, (lo_flow_u 0 ↑i + -2 * lo_flow_b ↑i * lo_flow_u 0 ↑i * x) * rexp (-(lo_flow_b ↑i - lo_flow_screening ^ 2) * x)) (lo_flow_start c)
  refine (mul_nonneg (key.nonneg hθ (h.start c hc))
    (exp_nonneg (-lo_flow_screening ^ 2 * x))).trans_eq ?_
  --> ⊢ (2 * lo_flow_screening / √π * rexp (-0 * x) + ∑ i, (lo_flow_u 0 ↑i + -2 * lo_flow_b ↑i * lo_flow_u 0 ↑i * x) * rexp (-(lo_flow_b ↑i - lo_flow_screening ^ 2) * x)) * rexp (-lo_flow_screening ^ 2 * x) = …
  rw [add_mul, sum_mul]
  --> ⊢ … * rexp (-lo_flow_screening ^ 2 * x) + ∑ i, … * rexp (-lo_flow_screening ^ 2 * x) = …
  refine congrArg₂ _ (by simp) (sum_congr rfl fun j _ => ?_)
  --> j : Fin lo_flow_terms;  x✝ : j ∈ univ
  --> ⊢ (lo_flow_u 0 ↑j + -2 * lo_flow_b ↑j * lo_flow_u 0 ↑j * x) * rexp (-(lo_flow_b ↑j - lo_flow_screening ^ 2) * x) * rexp (-lo_flow_screening ^ 2 * x) = …
  rw [mul_assoc, ← exp_add, terms, terms]
  --> ⊢ … * rexp (… * x + -lo_flow_screening ^ 2 * x) = lo_flow_u 0 ↑j * (1 - 2 * lo_flow_b ↑j * x) * rexp (-lo_flow_b ↑j * x)
  ring_nf

/-- The spectra, divided by the most slowly decaying of them. -/
theorem encloses_spectrum {q : Space} {c : ℕ} {θ : ℝ}
    (H : InCell (lo_grid_order 1) (lo_grid 1) (lo_grid_last 1) c θ (‖q‖ ^ 2)) (f : ℕ → ℝ) :
    Encloses (lo_model_length 1) θ
      (spectrumSum (weights lo_flow_a) (weights f) q / exp (-(4 * lo_flow_top)⁻¹ * ‖q‖ ^ 2))
      fun k => ∑ i ∈ range lo_flow_weights, lo_model_scale (f i) k * lo_flow_spectrum c i k := by
  simp only [spectrumSum, dotProduct, sum_div, mul_div_assoc]
  --> ⊢ Encloses (lo_model_length 1) θ (∑ x, weights f x * (spectrum (weights lo_flow_a x) q / …)) …
  refine .sum fun i => .const_mul (p := lo_flow_spectrum c i) ?_ (f i)
  --> i : Fin lo_flow_weights
  --> ⊢ Encloses (lo_model_length 1) θ (spectrum (weights lo_flow_a i) q / …) (lo_flow_spectrum c ↑i)
  have ha : 0 < lo_flow_a i := h.a_pos i
  have hle := (h.ranges.2.2.2.2.1 i i.2).2
  --> hle : lo_flow_a ↑i ≤ lo_flow_top
  have htop := ha.trans_le hle
  --> htop : 0 < lo_flow_top
  refine (H.exp (div_nonneg (sub_nonneg.2 hle) (by positivity))).congr ?_
  --> ⊢ 1 / √(4 * π * lo_flow_a ↑i) ^ 3 * rexp (-((lo_flow_top - lo_flow_a ↑i) / (4 * lo_flow_a ↑i * lo_flow_top)) * ‖q‖ ^ 2) = spectrum (weights lo_flow_a i) q / …
  rw [spectrum, div_right_comm, ← exp_sub, one_div_mul_eq_div]
  --> ⊢ … / √(4 * π * lo_flow_a ↑i) ^ 3 = rexp (-(4 * weights lo_flow_a i)⁻¹ * ‖q‖ ^ 2 - -(4 * lo_flow_top)⁻¹ * ‖q‖ ^ 2) / √(4 * π * weights lo_flow_a i) ^ 3
  exact congrArg (exp · / _) (by field)

variable (hs : s < lo_flow_sides) (he : e < 2)
include hs he

/-- At either end of a side, and at every wave vector, the three moments are combined with a weight
that is nonnegative for all excitation energies. -/
theorem isCubic (q : Space) :
    letI S f := spectrumSum (weights lo_flow_a) (weights f) q
    IsCubic (S (lo_flow_f0 s e)) (S (lo_flow_f1 s e))
      (lo_flow_kappa (s + e) * S (lo_flow_f3 s)) := by
  obtain ⟨c, hc, θ, hθ, H⟩ := exists_cell (h.grid 1 one_lt_two) (sq_nonneg ‖q‖)
  --> c : ℕ;  hc : c < lo_grid_last 1 + 1;  θ : ℝ;  hθ : θ ∈ Set.Icc 0 1
  --> H : InCell (lo_grid_order 1) (lo_grid 1) (lo_grid_last 1) c θ (‖q‖ ^ 2)
  have key := h.encloses_spectrum H
  --> key : ∀ (f : ℕ → ℝ), Encloses (lo_model_length 1) θ (spectrumSum (weights lo_flow_a) (weights f) q / rexp (-(4 * lo_flow_top)⁻¹ * ‖q‖ ^ 2)) fun k => ∑ i ∈ range lo_flow_weights, lo_model_scale (f i) k * lo_flow_spectrum c i k
  have hP := exp_pos (-(4 * lo_flow_top)⁻¹ * ‖q‖ ^ 2)
  --> hP : 0 < rexp (-(4 * lo_flow_top)⁻¹ * ‖q‖ ^ 2)
  generalize exp _ = P at key hP
  --> P : ℝ;  key : ∀ (f : ℕ → ℝ), Encloses (lo_model_length 1) θ (… / P) …;  hP : 0 < P
  simpa [spectrumSum, dotProduct, weights, ← mul_div_assoc, neg_div, hP.ne'] using
    (isCubic_of_encloses hθ (h.kinetic s hs e he).1 (key (lo_flow_f0 s e)) (key (-lo_flow_f1 s e))
      (key (lo_flow_f3 s)) (h.cubic s hs e he c hc)).const_mul hP

/-- At either end of a side, the sum rules use no more kinetic and potential energy than the
Hamiltonian gives up along that side. -/
theorem move : Move (weights lo_flow_a) (terms lo_flow_b) (lo_flow_kappa s - lo_flow_kappa (s + 1))
    (terms (lo_flow_u s) - terms (lo_flow_u (s + 1))) (lo_flow_kappa (s + e))
    (terms (lo_flow_u (s + e))) (weights (lo_flow_f0 s e)) (weights (lo_flow_f1 s e))
    (weights (lo_flow_f3 s)) := by
  obtain ⟨hκ, hkin⟩ := h.kinetic s hs e he
  --> hκ : 0 < lo_flow_kappa (s + e)
  --> hkin : lo_flow_kappa (s + e) * ∑ i ∈ range lo_flow_weights, 30 * lo_flow_a i ^ 2 * lo_flow_f3 s i ≤ lo_flow_kappa s - lo_flow_kappa (s + 1)
  refine ⟨hκ, h.isCubic hs he, by rwa [sum_range] at hkin, fun x hx => ?_⟩
  --> x : ℝ;  hx : x ≥ 0
  --> ⊢ ((weights (lo_flow_f0 s e) ⬝ᵥ fun i => rexp (-weights lo_flow_a i * x)) + terms (lo_flow_u (s + e)) ⬝ᵥ fun j => weights (lo_flow_f3 s) ⬝ᵥ fun i => gaussianCurvature (weights lo_flow_a i) (terms lo_flow_b j) x) ≤ … ⬝ᵥ fun j => rexp (-terms lo_flow_b j * x)
  obtain ⟨-, -, -, hα, ha, -⟩ := h.ranges
  --> hα : lo_flow_a 0 ≤ lo_flow_screening ^ 2
  --> ha : ∀ i < lo_flow_weights, lo_flow_a 0 ≤ lo_flow_a i ∧ lo_flow_a i ≤ lo_flow_top
  obtain ⟨c, hc, θ, hθ, H⟩ := exists_cell (h.grid 0 two_pos) hx
  -- The numerics enclose the difference of the two sides, times this positive factor.
  --> c : ℕ;  hc : c < lo_grid_last 0 + 1;  θ : ℝ;  hθ : θ ∈ Set.Icc 0 1
  --> H : InCell (lo_grid_order 0) (lo_grid 0) (lo_grid_last 0) c θ x
  let P := exp (lo_flow_a 0 * x)
  have hP (y) : exp (-(y - lo_flow_a 0) * x) = exp (-y * x) * P := by rw [← exp_add]; /-> ⊢ rexp (-(y - lo_flow_a 0) * x) = rexp (-y * x + lo_flow_a 0 * x) -/ ring_nf
  have strains (n) : Encloses _ θ _ (lo_flow_strains c s n) := .sum fun i =>
    ((H.encloses (h.a_pos i).le (.inr (h.decays_a i).2)).add (H.exp le_rfl)).const_mul _
  --> strains : ∀ (n : ℕ), Encloses (lo_grid_order 0 + 1) θ (∑ i, lo_flow_f3 s ↑i * ((-2 * lo_flow_a ↑i + 4 * ↑n * lo_flow_a ↑i ^ 2 * x) * rexp (-weights lo_flow_a i * x) + 2 * lo_flow_a ↑i * rexp (-0 * x))) (lo_flow_strains c s n)
  have bends (n) : Encloses _ θ _ (lo_flow_bends c (s + e) n) :=
    .sum fun j => (H.encloses (h.decays_b j hα).1.le (.inr (h.decays_b j hα).2)).const_mul _
  --> bends : ∀ (n : ℕ), Encloses (lo_grid_order 0 + 1) θ (∑ i, lo_flow_u (s + e) ↑i * ((-2 * lo_flow_b ↑i + 4 * ↑n * lo_flow_b ↑i ^ 2 * x) * rexp (-(lo_flow_b ↑i - lo_flow_a 0) * x))) (lo_flow_bends c (s + e) n)
  have key : Encloses _ θ _ (lo_flow_slack c s e) :=
    .add (.add (.sum fun j => (H.exp (h.decays_b j hα).1.le).const_mul _)
        (.sum fun i => (H.exp (sub_nonneg.2 (ha i i.2).1)).const_mul _))
      (.sum fun n => ((strains n).mul (bends n) hθ).const_mul _)
  replace key := key.nonneg hθ (h.slack s hs e he c hc)
  simp only [hP, ← mul_assoc _ _ P, ← sum_mul, ← add_mul _ _ P] at key
  rw [sum_gaussianCurvature]
  --> ⊢ … + ∑ n, ((∑ i, weights (lo_flow_f3 s) i * (bend (↑n) (weights lo_flow_a i) x + 2 * weights lo_flow_a i)) * ∑ j, terms (lo_flow_u (s + e)) j * bend (↑n) (terms lo_flow_b j) x) / (↑↑n + 1) ≤ …
  simpa [-Fin.sum_univ_two, dotProduct, bend, le_sub_iff_add_le', ← sub_eq_add_neg, div_eq_inv_mul]
    using nonneg_of_mul_nonneg_left key (exp_pos _)

omit hs he

theorem kappa_pos : 0 < lo_flow_kappa lo_flow_sides := by
  obtain h0 | h0 := lo_flow_sides.eq_zero_or_pos
  --> h0 : lo_flow_sides = 0
  · simp [h0, h.ranges.1]
  --> h0 : lo_flow_sides > 0
  · simpa [Nat.sub_add_cancel h0] using (h.kinetic (lo_flow_sides - 1) (by lia) 1 one_lt_two).1

/-- **The whole flow**: a bound for the last Hamiltonian gives a bound for jellium. -/
theorem le {ρ b E : ℝ} {B : Bulk ρ} (hρ : ρ = 1 / cell_volume) (hE : B.EnergyLE E)
    (hb : Bounds B (lo_flow_kappa lo_flow_sides) (h.potential lo_flow_sides) b) :
    b + lo_flow_gain ≤ E := by
  subst hρ
  -- Carry the bound back along the polygon, one side at a time.
  --> B : Bulk (1 / cell_volume)
  have key : ∀ n ≤ lo_flow_sides, ∀ b, Bounds B (lo_flow_kappa n) (h.potential n) b →
      Bounds B 1 (h.potential 0)
        (b + ∑ s ∈ range n, (lo_flow_rate s 0 + lo_flow_rate s 1) / 2) := by
    intro n hn b hb
    --> hb✝ : Bounds B (lo_flow_kappa lo_flow_sides) (h.potential lo_flow_sides) b✝;  n : ℕ
    --> hn : n ≤ lo_flow_sides;  hb : Bounds B (lo_flow_kappa n) (h.potential n) b
    induction n generalizing b with
    --> hn : 0 ≤ lo_flow_sides;  hb : Bounds B (lo_flow_kappa 0) (h.potential 0) b
    --> ⊢ Bounds B 1 (h.potential 0) (b + ∑ s ∈ range 0, (lo_flow_rate s 0 + lo_flow_rate s 1) / 2)
    | zero => simpa [h.ranges.1] using hb
    | succ n ih =>
      --> ih : n ≤ lo_flow_sides → ∀ (b : ℝ), Bounds B (lo_flow_kappa n) (h.potential n) b → Bounds B 1 (h.potential 0) (b + ∑ s ∈ range n, (lo_flow_rate s 0 + lo_flow_rate s 1) / 2)
      --> hn : n + 1 ≤ lo_flow_sides;  hb : Bounds B (lo_flow_kappa (n + 1)) (h.potential (n + 1)) b
      --> ⊢ Bounds B 1 (h.potential 0) (b + ∑ s ∈ range (n + 1), (lo_flow_rate s 0 + lo_flow_rate s 1) / 2)
      rw [sum_range_succ_comm, ← add_assoc, lo_flow_rate, lo_flow_rate, sum_range, sum_range]
      exact ih (by lia) _ ((h.move hn two_pos).side h.a_pos (h.move hn one_lt_two) hb)
  exact (add_sub_assoc ..).ge.trans
    ((key _ le_rfl b hb).le_of_energyLE hE h.ranges.2.1 h.potential_le_screened)

end Checks

end Jellium.SumRule

end

end Jellium.Lower.SumRule.Certificate

/-!
----------------------------------------------------------------------------------------------------
# Chapter 23. Conditions on density matrices

`Fermions.T2` and the conditions P and G hold for any fermions, such as the electrons of a molecule.
This chapter doesn't mention jellium.

* `Fermions.Basic`: Fermions and their reduced density matrices
* `Fermions.Overlaps`: Overlaps of wave functions
* `Fermions.Diagrams`: The diagrams of a dressed particle
* `Fermions.Conditions`: The conditions P, G and T2
-/

section Jellium.Lower.Fermions.Basic

/-!
# Fermions and their reduced density matrices

The energy of a state depends only on its one-body and two-body density matrices, `γ` and `Γ`. So
every inequality that these must obey helps to bound the energy from below. Chemists call such
inequalities conditions of *N-representability*. This folder proves the conditions P, G and T2
(`Conditions`), by writing overlaps of wave functions as diagrams (`Overlaps`, `Diagrams`). It
needs no Fock space, and nothing in it is special to the electron gas.

Each particle has a variable in a measure space `X`, and belongs to a *species*.

* For electrons as in `Problem.lean`, `X` consists of positions or momenta, and the species are the
  two spins.
* In a basis of spin orbitals there is one species, and `X` is the set of their indices, with the
  counting measure. Our integrals are then the sums of the textbooks.

An operator is given by its kernel, and leaves each particle in its species. The kernel `h a c`
takes a particle from `c` to `a`, and `w a b c d` also takes a second from `d` to `b`.
-/

open Finset Function MeasureTheory
open scoped ComplexConjugate

noncomputable section

namespace Jellium

/-- A state of finitely many fermions, whose species are in `ι` and whose variables are in `X`. -/
structure Fermions (ι X : Type*) [MeasureSpace X] where
  /-- The number of particles. -/
  N : ℕ
  /-- The species of each. -/
  species : Fin N → ι
  /-- The wave function, which need not be normalised. -/
  ψ : (Fin N → X) → ℂ
  memLp : MemLp ψ 2
  antisymm {i j} : i ≠ j → species i = species j → ∀ k, ψ (k ∘ Equiv.swap i j) = -ψ k

namespace Fermions

variable {ι X : Type*} [MeasureSpace X] (F : Fermions ι X) (i j : Fin F.N)

/-- The values of the variables of all the particles. -/
abbrev Configuration := Fin F.N → X

/-- The squared norm of the state. -/
def normSq : ℝ := ∫ k, ‖F.ψ k‖ ^ 2

/-- The integrand of `⟨ψ, h ψ⟩`, if `h` acts on the particle `i`. -/
def integrand₁ (h : X → X → ℂ) : F.Configuration × X → ℂ
  | (k, c) => conj (F.ψ k) * F.ψ (update k i c) * h (k i) c

/-- The integrand of `⟨ψ, w ψ⟩`, if `w` acts on the particles `i` and `j`. -/
def integrand₂ (w : X → X → X → X → ℂ) : (F.Configuration × X) × X → ℂ
  | ((k, c), d) => conj (F.ψ k) * F.ψ (update (update k i c) j d) * w (k i) (k j) c d

/-- The mean of the Hermitian part of `h`, for the particle `i`. -/
def mean₁ (h : X → X → ℂ) : ℝ := ∫ z, (F.integrand₁ i h z).re

/-- The mean of the Hermitian part of `w`, for the particles `i` and `j`. -/
def mean₂ (w : X → X → X → X → ℂ) : ℝ := ∫ z, (F.integrand₂ i j w z).re

/-- **The one-body density matrix**, as the functional `Re ∑ σ, tr (γ σ * h σ)`. -/
def γ (h : ι → X → X → ℂ) : ℝ := ∑ i, F.mean₁ i (h (F.species i))

/-- **The two-body density matrix**, as a functional of one kernel for each pair of species. It
counts ordered pairs of particles. -/
def Γ (w : ι → ι → X → X → X → X → ℂ) : ℝ :=
  ∑ i, ∑ j ∈ univ.erase i, F.mean₂ i j (w (F.species i) (F.species j))

/-- Swaps the two particles in a sum over ordered pairs. -/
theorem sum_pairs_comm {N : ℕ} (f : Fin N → Fin N → ℝ) :
    ∑ i, ∑ j ∈ univ.erase i, f i j = ∑ j, ∑ i ∈ univ.erase j, f i j := sum_comm' (by simp [eq_comm])

end Fermions

end Jellium

end

end Jellium.Lower.Fermions.Basic

section Jellium.Lower.Fermions.Overlaps

/-!
# Overlaps of wave functions

The overlap of two states is a multiple integral. To recognise it as the mean of an operator, we
only have to rename its variables, and to do some of its integrals first. This file has the tools
for that, on any measure space `X`.

A *configuration* `k : Fin N → X` has one variable for each particle. Further variables follow it in
nested pairs, as in `((k, y), x)`.

## Main statements

* `SameIntegral` records such steps, along with the convergence of each integral.
* `IsL2L1.integrable_joint` provides that convergence.
* `sum_trade_le` is the Pauli principle.
-/

open Finset Function MeasureTheory
open scoped ComplexConjugate ENNReal RealInnerProductSpace Shortcuts

noncomputable section

namespace Jellium.Fermions

variable {ι W X Y Z : Type*} [MeasureSpace W] [MeasureSpace X] [MeasureSpace Y] [MeasureSpace Z]

/-! ### Equal integrals -/

/-- Two functions, perhaps of different variables, are integrable and have the same integral. The
lemmas about this all transform the second. -/
structure SameIntegral (f : W → ℂ) (g : Z → ℂ) : Prop where
  left : Integrable f
  right : Integrable g
  eq : ∫ w, f w = ∫ z, g z

namespace SameIntegral

variable {f f' : W → ℂ} {g g' : Z → ℂ}

theorem refl (h : Integrable f) : SameIntegral f f := ⟨h, h, rfl⟩

theorem symm (h : SameIntegral f g) : SameIntegral g f := ⟨h.right, h.left, h.eq.symm⟩

theorem congr (h : SameIntegral f g) (eq : ∀ z, g' z = g z) : SameIntegral f g' := funext eq ▸ h

/-- Renames the variables. -/
theorem map {T : Y → Z} (h : SameIntegral f g) (hT : MeasurePreserving T) :
    SameIntegral f fun y => g (T y) :=
  ⟨h.left, hT.integrable_comp_of_integrable h.right, by
    --> ⊢ ∫ (w : W), f w = ∫ (z : Y), g (T z)
    rw [← integral_map hT.aemeasurable (hT.map_eq ▸ h.right.1), hT.map_eq, h.eq]⟩

theorem re (h : SameIntegral f g) : HasIntegral (fun z => (g z).re) (∫ z, (g z).re) :=
  .of_integrable h.right.re

/-- The real part of an overlap. -/
theorem inner (h : SameIntegral (conj f * f') g) :
    HasIntegral (fun w => ⟪f w, f' w⟫) (∫ z, (g z).re) :=
  h.symm.re.congr (fun _ => congrArg Complex.re (mul_comm ..))
    ((integral_re h.right).trans (h.eq ▸ (integral_re h.left).symm))

/-- The real part of an overlap, with its bra and its ket in the other order. -/
theorem inner' (h : SameIntegral (conj f * f') g) :
    HasIntegral (fun w => ⟪f' w, f w⟫) (∫ z, (g z).re) :=
  h.inner.congr (fun _ => real_inner_comm ..) rfl

end SameIntegral

/-- Expands the overlap of `g + ∑ f i` with its image under an involution `T`, which may be the
identity. -/
theorem hasIntegral_square [DecidableEq ι] {T : Z → Z} (hT : MeasurePreserving T)
    (inv : Involutive T) {g : Z → ℂ} {f : ι → Z → ℂ} {a : ℝ} {b c : ι → ℝ} {d : ι → ι → ℝ}
    (s : Finset ι) (ha : HasIntegral (fun z => ⟪g z, g (T z)⟫) a)
    (hb : ∀ i ∈ s, HasIntegral (fun z => ⟪f i z, g (T z)⟫) (b i))
    (hc : ∀ i ∈ s, HasIntegral (fun z => ⟪f i z, f i (T z)⟫) (c i))
    (hd : ∀ i ∈ s, ∀ l ∈ s.erase i, HasIntegral (fun z => ⟪f i z, f l (T z)⟫) (d i l)) :
    HasIntegral (fun z => ⟪g z + ∑ i ∈ s, f i z, g (T z) + ∑ i ∈ s, f i (T z)⟫)
      (a + ∑ i ∈ s, (2 * b i + c i + ∑ l ∈ s.erase i, d i l)) := by
  refine (ha.add (.sum fun i hi =>
    ((((hb i hi).map hT).add (hb i hi)).add (hc i hi)).add (.sum (hd i hi)))).congr
    (fun z => ?_) (by simp only [two_mul])
  --> z : Z
  --> ⊢ … = ⟪g z, g (T z)⟫ + ∑ i ∈ s, (⟪f i (T z), g (T (T z))⟫ + ⟪f i z, g (T z)⟫ + ⟪f i z, f i (T z)⟫ + ∑ i_1 ∈ s.erase i, ⟪f i z, f i_1 (T z)⟫)
  simp +contextual only [sum_erase_eq_sub, add_add_sub_cancel]
  --> ⊢ … = ⟪g z, g (T z)⟫ + ∑ x ∈ s, (⟪f x (T z), g (T (T z))⟫ + ⟪f x z, g (T z)⟫ + ∑ i ∈ s, ⟪f x z, f i (T z)⟫)
  simp only [sum_add_distrib, ← inner_sum, ← sum_inner, inv z, inner_add_left, inner_add_right,
    real_inner_comm (g z)]
  --> ⊢ ⟪g z, g (T z)⟫ + ⟪∑ i ∈ s, f i z, g (T z)⟫ + (⟪g z, ∑ i ∈ s, f i (T z)⟫ + ⟪∑ i ∈ s, f i z, ∑ i ∈ s, f i (T z)⟫) = ⟪g z, g (T z)⟫ + (⟪g z, ∑ i ∈ s, f i (T z)⟫ + ⟪∑ i ∈ s, f i z, g (T z)⟫ + ⟪∑ i ∈ s, f i z, ∑ i ∈ s, f i (T z)⟫)
  ring

/-! ### Iterated integrals -/

section Iterated

variable [SFinite (volume : Measure X)] [SFinite (volume : Measure Y)]
  [SFinite (volume : Measure Z)] {f : W → ℂ} {g : Z → ℂ} {F : Z × X → ℂ} {G : Z × Y → ℂ}

theorem measurePreserving_flip : MeasurePreserving fun z : (Z × X) × Y => ((z.1.1, z.2), z.1.2) :=
  volume_preserving_prodAssoc.symm.comp
    (((MeasurePreserving.id _).prod Measure.measurePreserving_swap).comp
      volume_preserving_prodAssoc)

/-- Swaps the last two variables. -/
theorem SameIntegral.flip {g : (Z × X) × Y → ℂ} (h : SameIntegral f g) :
    SameIntegral f fun z : (Z × Y) × X => g ((z.1.1, z.2), z.1.2) := h.map measurePreserving_flip

/-- Integrates out the last variable. -/
theorem SameIntegral.fubini (h : SameIntegral f F) : SameIntegral f fun z => ∫ x, F (z, x) :=
  ⟨h.left, h.right.integral_prod_left, h.eq.trans (integral_prod _ h.right)⟩

/-- Integrates out the last variable, if it occurs only in the factor `b`. -/
theorem SameIntegral.contract {a : Z → ℂ} {b : Z → X → ℂ} (h : SameIntegral f F)
    (eq : ∀ z x, F (z, x) = a z * b z x) : SameIntegral f fun z => a z * ∫ x, b z x :=
  h.fubini.congr (by simp only [eq, integral_const_mul, implies_true])

/-- The whole integrand in the overlap of `∫ x, F (·, x)` with `∫ y, G (·, y)`. -/
def joint (F : Z × X → ℂ) (G : Z × Y → ℂ) (z : (Z × X) × Y) : ℂ := conj (F z.1) * G (z.1.1, z.2)

/-- Integrates out the variables of the bra and of the ket. -/
theorem SameIntegral.of_joint (h : SameIntegral f (joint F G)) :
    SameIntegral f (conj (fun z => ∫ x, F (z, x)) * fun z => ∫ y, G (z, y)) :=
  h.fubini.fubini.congr (by simp [joint, integral_const_mul, integral_mul_const, integral_conj])

/-- Tonelli's theorem for the overlap of two integrals. -/
theorem integrable_joint_iff (hF : AEStronglyMeasurable F) (hG : AEStronglyMeasurable G) :
    Integrable (joint F G) ↔ ∫⁻ z, (∫⁻ x, ‖F (z, x)‖ₑ) * ∫⁻ y, ‖G (z, y)‖ₑ < ∞ := by
  have h : AEStronglyMeasurable (joint F G) :=
    hF.star.comp_fst.mul (hG.comp_fst.comp_measurePreserving measurePreserving_flip)
  refine (and_iff_right h).trans
    (Eq.to_iff (congrArg (· < ∞) ((lintegral_prod _ h.enorm).trans <|
      (lintegral_prod _ h.enorm.lintegral_prod_right').trans (lintegral_congr_ae ?_))))
  --> ⊢ (fun x => ∫⁻ (y : X) (y_1 : Y), ‖joint F G ((x, y), y_1)‖ₑ) =ᵐ[volume] fun z => …
  filter_upwards [hF.prodMk_left, hG.prodMk_left] with z hF hG
  --> z : Z;  hF : AEStronglyMeasurable (fun y => F (z, y)) volume
  --> hG : AEStronglyMeasurable (fun y => G (z, y)) volume
  --> ⊢ ∫⁻ (y : X) (y_1 : Y), ‖joint F G ((z, y), y_1)‖ₑ = (∫⁻ (x : X), ‖F (z, x)‖ₑ) * ∫⁻ (y : Y), ‖G (z, y)‖ₑ
  simpa [joint] using lintegral_lintegral_mul hF.enorm hG.enorm

/-- The integral of `‖F‖` over its last variable is square integrable in the others. -/
structure IsL2L1 (F : Z × X → ℂ) : Prop where
  measurable : AEStronglyMeasurable F
  square : Integrable (joint F F)

namespace IsL2L1

theorem comp {T : Z → Z} (h : IsL2L1 F) (hT : MeasurePreserving T) :
    IsL2L1 fun z : Z × X => F (T z.1, z.2) :=
  ⟨h.measurable.comp_measurePreserving (hT.prod (.id _)),
    ((hT.prod (.id _)).prod (.id _)).integrable_comp_of_integrable h.square⟩

/-- If the squares of two integrals converge absolutely, then so does their overlap. -/
theorem integrable_joint (hF : IsL2L1 F) (hG : IsL2L1 G) : Integrable (joint F G) := by
  obtain ⟨⟨mF, hF⟩, mG, hG⟩ := And.intro hF hG
  --> mF : AEStronglyMeasurable F volume;  hF : Integrable (joint F F) volume
  --> mG : AEStronglyMeasurable G volume;  hG : Integrable (joint G G) volume
  rw [integrable_joint_iff ‹_› ‹_›] at hF hG ⊢
  --> hF : ∫⁻ (z : Z), (∫⁻ (x : X), ‖F (z, x)‖ₑ) * ∫⁻ (y : X), ‖F (z, y)‖ₑ < ∞
  --> hG : ∫⁻ (z : Z), (∫⁻ (x : Y), ‖G (z, x)‖ₑ) * ∫⁻ (y : Y), ‖G (z, y)‖ₑ < ∞
  --> ⊢ ∫⁻ (z : Z), (∫⁻ (x : X), ‖F (z, x)‖ₑ) * ∫⁻ (y : Y), ‖G (z, y)‖ₑ < ∞
  have le (a b : ℝ≥0∞) : a * b ≤ a * a + b * b :=
    (le_total a b).elim (fun _ => le_add_left (by gcongr)) fun _ => le_add_right (by gcongr)
  have m := mF.enorm.lintegral_prod_right'
  --> m : AEMeasurable (fun x => ∫⁻ (y : X), ‖F (x, y)‖ₑ) volume
  exact (lintegral_mono fun _ => le ..).trans_lt
    ((lintegral_add_left' (m.mul m) _).trans_lt (ENNReal.add_lt_top.2 ⟨hF, hG⟩))

/-- The overlap of an integral with a square integrable function converges absolutely. -/
theorem integrable_mul (hF : IsL2L1 F) (hg : MemLp g 2) :
    Integrable fun z => conj (F z) * g z.1 := by
  have : IsProbabilityMeasure (volume : Measure Unit) := Measure.dirac.isProbabilityMeasure
  simpa [joint] using (hF.integrable_joint (G := fun z : Z × Unit => g z.1)
    ⟨hg.aestronglyMeasurable.comp_fst,
      ((hg.star.integrable_mul hg).comp_fst _).comp_fst _⟩).integral_prod_left

end IsL2L1

end Iterated

theorem memLp_tensor {f : Z → ℂ} {g : X → ℂ} (hf : MemLp f 2) (hg : MemLp g 2) :
    MemLp (fun z : Z × X => f z.1 * g z.2) 2 :=
  (memLp_two_iff_integrable_sq_norm
    (hf.aestronglyMeasurable.comp_fst.mul hg.aestronglyMeasurable.comp_snd)).2
    (by simpa [mul_pow] using hf.norm.integrable_sq.mul_prod hg.norm.integrable_sq)

/-! ### Adding and removing a particle -/

variable {N : ℕ} (j : Fin N)

/-- The particle `j` trades places with the extra variable. -/
def trade (z : (Fin N → X) × X) : (Fin N → X) × X := (update z.1 j z.2, z.1 j)

omit [MeasureSpace X] in
theorem trade_trade : Involutive (trade (X := X) j) := fun _ => by simp [trade]

/-- Puts the particle `j` back among the others. -/
def rejoin : ({i // i ≠ j} → X) × X ≃ᵐ (Fin N → X) :=
  (((MeasurableEquiv.piEquivPiSubtypeProd (fun _ => X) (· = j)).trans
    (.prodCongr (.funUnique _ X) (.refl _))).trans .prodComm).symm

/-- If we single out the particle `j`, then a trade just swaps two variables. -/
theorem trade_rejoin (k) (x y : X) : trade j (rejoin j (k, x), y) = (rejoin j (k, y), x) := by
  have eq (x i) : rejoin j (k, x) i = if h : i = j then x else k ⟨i, h⟩ := rfl
  simp only [trade, Prod.mk.injEq, update_eq_iff, eq]
  --> ⊢ ((y = if h : True then y else k ⟨j, ⋯⟩) ∧ ∀ (x_1 : Fin N), x_1 ≠ j → (if h : x_1 = j then x else k ⟨x_1, h⟩) = if h : x_1 = j then y else k ⟨x_1, h⟩) ∧ (if h : True then x else k ⟨j, ⋯⟩) = x
  grind

/-- Removes the particle `j`, by integrating over its variable. -/
def remove (f : (Fin N → X) → ℂ) (k : {i // i ≠ j} → X) : ℂ := ∫ x, f (rejoin j (k, x))

variable [SigmaFinite (volume : Measure X)]

theorem measurePreserving_rejoin : MeasurePreserving (rejoin (X := X) j) := by
  refine .symm _ (Measure.measurePreserving_swap.comp ((MeasurePreserving.prod ?_ (.id _)).comp
    (volume_preserving_piEquivPiSubtypeProd (fun _ => X) (· = j))))
  --> ⊢ MeasurePreserving (⇑(MeasurableEquiv.funUnique { x // x = j } X).toEquiv) volume volume
  convert! volume_preserving_funUnique {i // i = j} X

theorem measurePreserving_trade : MeasurePreserving (trade (X := X) j) :=
  have h := (measurePreserving_rejoin (X := X) j).prod (.id (volume : Measure X))
  h.of_semiconj measurePreserving_flip (fun _ => (trade_rejoin ..).symm) (by unfold trade; /-> ⊢ Measurable fun z => (update z.1 j z.2, z.1 j) -/ fun_prop)

/-- A trade with the last variable, while those in between look on. -/
theorem measurePreserving_trade_last [SFinite (volume : Measure Y)] :
    MeasurePreserving fun z : ((Fin N → X) × Y) × X => ((update z.1.1 j z.2, z.1.2), z.1.1 j) :=
  measurePreserving_flip.comp
    (((measurePreserving_trade j).prod (.id _)).comp measurePreserving_flip)

/-- The overlap of two states that have lost the particle `j`, as an integral over all the particles
and one more variable. -/
theorem SameIntegral.of_remove {f : W → ℂ} {g g' : (Fin N → X) → ℂ}
    (h : SameIntegral f fun z : _ × X => conj (g z.1) * g' (trade j z).1) :
    SameIntegral f (conj (remove j g) * remove j g') :=
  .of_joint (F := g ∘ rejoin j) (G := g' ∘ rejoin j) <|
    (h.map ((measurePreserving_rejoin j).prod (.id _))).congr (by simp [joint, trade_rejoin])

/-- **The Pauli principle.** Let `Φ` be a state with an extra particle, and antisymmetric in a set
`s` of the old ones. Then its exchanges with those add up to at most its squared norm. -/
theorem sum_trade_le {Φ : (Fin N → X) × X → ℂ} {a : Fin N → ℝ} {c : ℝ}
    (norm : HasIntegral (fun z => ⟪Φ z, Φ z⟫) c) (s : Finset (Fin N))
    (h : ∀ j ∈ s, HasIntegral (fun z => ⟪Φ z, Φ (trade j z)⟫) (a j))
    (odd : ∀ i ∈ s, ∀ j ∈ s, i ≠ j → ∀ k y, Φ (k ∘ Equiv.swap i j, y) = -Φ (k, y)) :
    ∑ j ∈ s, a j ≤ c := by
  -- Two different trades amount to one, and a swap of two old particles, which gives a sign.
  have both (i) (hi : i ∈ s) (j) (hj : j ∈ s) : HasIntegral
      (fun z => ⟪Φ (trade j z), Φ (trade i z)⟫) ((if i = j then c + a i else 0) - a i) := by
    obtain rfl | ne := eq_or_ne i j
    --> hj : i ∈ s
    --> ⊢ HasIntegral (fun z => ⟪Φ (trade i z), Φ (trade i z)⟫) ((if i = i then c + a i else 0) - a i)
    · simpa using norm.map (measurePreserving_trade i)
    --> ne : i ≠ j
    refine (((h i hi).map (measurePreserving_trade j)).const_mul (-1)).congr (fun z => ?_)
      (by simp [ne])
    --> z : (Fin N → X) × X  ⊢ ⟪Φ (trade j z), Φ (trade i z)⟫ = -1 * ⟪Φ (trade j z), Φ (trade i (trade j z))⟫
    rw [neg_one_mul, ← inner_neg_right, ← odd i hi j hj ne]
    --> ⊢ ⟪Φ (trade j z), Φ (trade i z)⟫ = ⟪Φ (trade j z), Φ ((trade i (trade j z)).1 ∘ ⇑(Equiv.swap i j), (trade i (trade j z)).2)⟫
    exact congrArg (⟪_, Φ ·⟫) (by simp only [trade]; /-> ⊢ (update z.1 i z.2, z.1 i) = (update (update z.1 j z.2) i (z.1 j) ∘ ⇑(Equiv.swap i j), update z.1 j z.2 i) -/ ext <;> grind)
  -- So the antisymmetrised state has the squared norm `(#s + 1) (c - ∑ a)`.
  have key := ((norm.sub ((HasIntegral.sum h).const_mul 2)).add
    (.sum fun i hi => .sum (both i hi))).nonneg fun z => by
      --> z : (Fin N → X) × X
      --> ⊢ 0 ≤ ⟪Φ z, Φ z⟫ - 2 * ∑ i ∈ s, ⟪Φ z, Φ (trade i z)⟫ + ∑ i ∈ s, ∑ i_1 ∈ s, ⟪Φ (trade i_1 z), Φ (trade i z)⟫
      simp only [← sum_inner, ← inner_sum, ← real_inner_sub_sub_self, real_inner_self_nonneg]
  --> key : 0 ≤ c - 2 * ∑ i ∈ s, a i + ∑ i ∈ s, ∑ i_1 ∈ s, ((if i = i_1 then c + a i else 0) - a i)
  simp +contextual only [sum_sub_distrib, sum_ite_eq, ite_true, sum_add_distrib, sum_const,
    nsmul_eq_mul, ← mul_sum] at key
  --> key : 0 ≤ c - 2 * ∑ i ∈ s, a i + (↑(#s) * c + ∑ i ∈ s, a i - ↑(#s) * ∑ i ∈ s, a i)
  exact le_of_mul_le_mul_left (a := (#s : ℝ) + 1) (by linarith) (by positivity)

end Jellium.Fermions

end

end Jellium.Lower.Fermions.Overlaps

section Jellium.Lower.Fermions.Diagrams

/-!
# The diagrams of a dressed particle

An *orbital* `f` and a *vertex* `t` define the operator

    ∫ f (y) c†(y) + ∫ t (x, y, z) c†(y) c†(z) c(x).

Its first term adds a *bare* particle at `y`. Its second also moves a *partner* from `x` to `z`.
The adjoint removes a particle in the same two ways.

Each overlap of two such terms is the mean of an operator, whose kernel is one of the diagrams
below. The proofs are all alike: the bra's partner trades places with its variable of integration,
so that the bra is just `ψ k`, and then we integrate over the inner lines.

## Main statement

* `exchange_eq_removal`: the overlaps that involve three particles are equal in pairs.
-/

open Function MeasureTheory
open scoped ComplexConjugate Shortcuts

noncomputable section

namespace Jellium.Fermions

variable {ι X : Type*} [MeasureSpace X]

/-! ### The kernels -/

section Kernels

variable {𝕜 : Type*} [RCLike 𝕜] (f : X → 𝕜) (t t' : X × X × X → 𝕜) (a b c d : X)

/-- The vertex in which the new particle and its partner have traded places. -/
def exchanged (z : X × X × X) : 𝕜 := t (z.1, z.2.2, z.2.1)

/-- The occupation of an orbital. -/
def dyad : 𝕜 := f a * conj (f c)

/-- An orbital and a vertex, joined by one line. -/
def meanField : 𝕜 := ∫ p, f p * conj (t (a, p, c))

/-- Two vertices joined by two lines, so that a particle turns into a pair and back. -/
def collision : 𝕜 := ∫ p, ∫ q, conj (t (a, p, q)) * t' (c, p, q)

/-- An orbital beside a vertex. In a lower bound, this kernel takes up the interaction. -/
def scattering : 𝕜 := f a * conj (t (b, c, d))

/-- One vertex removes a pair, and the other puts it back. -/
def ladder : 𝕜 := ∫ p, t (p, a, b) * conj (t (p, c, d))

/-- Each vertex moves one particle, and the new particle joins the two. -/
def ring : 𝕜 := ∫ p, t' (d, p, b) * conj (t (a, p, c))

/-- The crossed ladder. The first particle is the partner in both vertices, while the new particle
replaces the second. -/
def crossed : 𝕜 := ∫ p, t (c, b, p) * conj (t (a, d, p))

end Kernels

/-! ### The states -/

variable (F : Fermions ι X) (j i l : Fin F.N) (f : X → ℂ) (t t' : X × X × X → ℂ)

/-- The state with an added bare particle, before it is antisymmetrised. -/
def addedBare (z : F.Configuration × X) : ℂ := F.ψ z.1 * f z.2

/-- The amplitude that a particle is added at `y`, while its partner `i` comes from `x`. -/
def amplitude : (F.Configuration × X) × X → ℂ | ((k, y), x) => F.ψ (update k i x) * t (x, y, k i)

/-- The state with an added particle whose partner is `i`, before it is antisymmetrised. -/
def addedWith (z : F.Configuration × X) : ℂ := ∫ x, F.amplitude i t (z, x)

/-- The state from which the bare particle `j` is removed. -/
def removedBare := remove j fun k => F.ψ k * conj (f (k j))

/-- The state from which `j` is removed with the partner `i`. -/
def removedWith := remove j fun k => ∫ z, F.ψ (update k i z) * conj (t (k i, k j, z))

/-- To trade places with its own partner, the new particle only needs another vertex. -/
theorem addedWith_trade (z) : F.addedWith j t (trade j z) = F.addedWith j (exchanged t) z := by
  simp [addedWith, amplitude, trade, exchanged]

/-! ### Convergence -/

variable [SigmaFinite (volume : Measure X)] {f t t'}

section Vertex

variable (ht : MemLp t 2)
include ht

theorem memLp_exchanged : MemLp (exchanged t) 2 :=
  ht.comp_measurePreserving ((MeasurePreserving.id _).prod Measure.measurePreserving_swap)

/-- The product of the state and a vertex, with no variable in common. -/
theorem memLp_beside :
    MemLp (fun ((((k, y), z), x) : ((F.Configuration × X) × X) × X) => F.ψ k * t (x, y, z)) 2 :=
  (memLp_tensor F.memLp
    (ht.comp_measurePreserving Measure.measurePreserving_swap)).comp_measurePreserving
    (volume_preserving_prodAssoc.comp (volume_preserving_prodAssoc.prod (.id _)))

/-- The two factors of the amplitude, if they don't share the variable `x`. -/
theorem memLp_apart :
    MemLp (fun ((((k, y), z), x) : ((F.Configuration × X) × X) × X) =>
      F.ψ (update k i z) * t (x, y, k i)) 2 :=
  ((F.memLp_beside ht).comp_measurePreserving ((measurePreserving_trade_last i).prod (.id _)) :)

/-- In the square of the amplitude, we pair each `ψ` with the other factor's vertex. -/
theorem isL2L1_amplitude : IsL2L1 (F.amplitude i t) := by
  have apart := F.memLp_apart i ht.star
  --> apart : MemLp (fun x => match x with | (((k, y), z), x) => F.ψ (update k i z) * star t (x, y, k i)) 2 volume
  have reverse : MeasurePreserving fun z : (X × X) × X => (z.2, z.1.2, z.1.1) :=
    Measure.measurePreserving_swap.comp (Measure.measurePreserving_swap.prod (.id _))
  refine ⟨.mul ?_ ?_,
    (apart.star.integrable_mul (apart.comp_measurePreserving measurePreserving_flip)).congr
      (.of_forall fun _ => ?_)⟩
  --> ⊢ AEStronglyMeasurable (fun x => F.ψ (update x.1.1 i x.2)) volume
  · exact F.memLp.aestronglyMeasurable.comp_fst.comp_fst.comp_measurePreserving
      (measurePreserving_trade_last i)
  --> ⊢ AEStronglyMeasurable (fun x => t (x.2, x.1.2, x.1.1 i)) volume
  · have own := Measure.quasiMeasurePreserving_eval (fun _ => (volume : Measure X)) i
    --> own : QuasiMeasurePreserving (eval i) (Measure.pi fun x => volume) volume
    exact (ht.aestronglyMeasurable.comp_measurePreserving reverse).comp_quasiMeasurePreserving
      ((own.prodMap (.id _)).prodMap (.id _))
  --> x✝ : ((F.Configuration × X) × X) × X
  --> ⊢ ((star fun x => match x with | (((k, y), z), x) => F.ψ (update k i z) * star t (x, y, k i)) * (fun x => match x with | (((k, y), z), x) => F.ψ (update k i z) * star t (x, y, k i)) ∘ fun z => ((z.1.1, z.2), z.1.2)) x✝ = joint (F.amplitude i t) (F.amplitude i t) x✝
  · simp [joint, amplitude]
    --> ⊢ (starRingEnd ℂ) (F.ψ (update x✝.1.1.1 i x✝.1.2)) * t (x✝.2, x✝.1.1.2, x✝.1.1.1 i) * (F.ψ (update x✝.1.1.1 i x✝.2) * (starRingEnd ℂ) (t (x✝.1.2, x✝.1.1.2, x✝.1.1.1 i))) = (starRingEnd ℂ) (F.ψ (update x✝.1.1.1 i x✝.1.2)) * (starRingEnd ℂ) (t (x✝.1.2, x✝.1.1.2, x✝.1.1.1 i)) * (F.ψ (update x✝.1.1.1 i x✝.2) * t (x✝.2, x✝.1.1.2, x✝.1.1.1 i))
    ring

/-- Moves a vertex from the bra to any ket `g`. -/
theorem adjoint {g : F.Configuration × X → ℂ} (hg : MemLp g 2) :
    SameIntegral (conj (F.addedWith i t) * g)
      fun ((k, y), x) => conj (F.ψ k * t (k i, y, x)) * g (update k i x, y) :=
  (((SameIntegral.refl ((F.isL2L1_amplitude i ht).integrable_mul hg)).fubini.congr
    (by simp [addedWith, integral_mul_const, integral_conj])).symm.map
    (measurePreserving_trade_last i)).congr (by simp [amplitude])

/-- Moves a vertex from the bra to a ket that is itself an integral. -/
theorem adjoint_integral {G : (F.Configuration × X) × X → ℂ} (hG : IsL2L1 G) :
    SameIntegral (conj (F.addedWith i t) * fun z => ∫ x, G (z, x))
      fun (((k, y), x), x') => conj (F.ψ k * t (k i, y, x)) * G ((update k i x, y), x') :=
  ((SameIntegral.refl ((F.isL2L1_amplitude i ht).integrable_joint hG)).of_joint.symm.map
    ((measurePreserving_trade_last i).prod (.id _))).congr (by simp [joint, amplitude])

end Vertex

/-! ### Direct overlaps of added particles -/

/-- Two bare particles give a constant. -/
theorem direct_bare (hf : MemLp f 2) :
    HasIntegral (fun z => inner ℝ (F.addedBare f z) (F.addedBare f z))
      (F.normSq * ∫ y, ‖f y‖ ^ 2) :=
  (HasIntegral.prod ⟨F.memLp.norm.integrable_sq, rfl⟩ ⟨hf.norm.integrable_sq, rfl⟩).congr
    (by simp [addedBare, mul_pow]) rfl

/-- If only one of the two particles has a partner, that partner feels a mean field. -/
theorem direct_meanField (hf : MemLp f 2) (ht : MemLp t 2) :
    SameIntegral (conj (F.addedWith i t) * F.addedBare f) (F.integrand₁ i (meanField f t)) :=
  (F.adjoint i ht (memLp_tensor F.memLp hf)).flip.contract fun _ _ => by simp; /-> ⊢ (starRingEnd ℂ) (F.ψ x✝¹.1) * (starRingEnd ℂ) (t (x✝¹.1 i, x✝, x✝¹.2)) * (F.ψ (update x✝¹.1 i x✝¹.2) * f x✝) = (starRingEnd ℂ) (F.ψ x✝¹.1) * F.ψ (update x✝¹.1 i x✝¹.2) * (f x✝ * (starRingEnd ℂ) (t (x✝¹.1 i, x✝, x✝¹.2))) -/ ring

/-- With the same partner in the bra and the ket, two lines join the vertices. -/
theorem direct_collision (ht : MemLp t 2) (ht' : MemLp t' 2) :
    SameIntegral (conj (F.addedWith i t) * F.addedWith i t') (F.integrand₁ i (collision t t')) :=
  (F.adjoint_integral i ht (F.isL2L1_amplitude i ht')).flip.fubini.flip.contract fun _ _ => by
    simp [amplitude, ← integral_const_mul, mul_mul_mul_comm]

variable {j i l}

/-- With different partners, only the new particle joins the vertices. -/
theorem direct_ring (ht : MemLp t 2) (ht' : MemLp t' 2) (ne : l ≠ i) :
    SameIntegral (conj (F.addedWith i t) * F.addedWith l t') (F.integrand₂ i l (ring t t')) :=
  ((F.adjoint_integral i ht (F.isL2L1_amplitude l ht')).map
    (measurePreserving_flip.prod (.id _))).flip.contract fun _ _ => by simp [amplitude, ne]; /-> ⊢ (starRingEnd ℂ) (F.ψ x✝¹.1.1) * (starRingEnd ℂ) (t (x✝¹.1.1 i, x✝, x✝¹.1.2)) * (F.ψ (update (update x✝¹.1.1 i x✝¹.1.2) l x✝¹.2) * t' (x✝¹.2, x✝, x✝¹.1.1 l)) = (starRingEnd ℂ) (F.ψ x✝¹.1.1) * F.ψ (update (update x✝¹.1.1 i x✝¹.1.2) l x✝¹.2) * (t' (x✝¹.2, x✝, x✝¹.1.1 l) * (starRingEnd ℂ) (t (x✝¹.1.1 i, x✝, x✝¹.1.2))) -/ ring

/-! ### Exchanges of the added particle with `j` -/

variable (j) in
/-- The exchange of a bare particle with `j` measures whether `j` is in its orbital. -/
theorem exchange_dyad (hf : MemLp f 2) :
    SameIntegral (conj (F.addedBare f) * F.addedBare f ∘ trade j) (F.integrand₁ j (dyad f)) :=
  have h := memLp_tensor F.memLp hf
  .congr (.refl (h.star.integrable_mul (h.comp_measurePreserving (measurePreserving_trade j))))
    fun _ => by simp [integrand₁, dyad, addedBare, trade]; /-> ⊢ (starRingEnd ℂ) (F.ψ x✝.1) * F.ψ (update x✝.1 j x✝.2) * (f (x✝.1 j) * (starRingEnd ℂ) (f x✝.2)) = (starRingEnd ℂ) (F.ψ x✝.1) * (starRingEnd ℂ) (f x✝.2) * (F.ψ (update x✝.1 j x✝.2) * f (x✝.1 j)) -/ ring

/-- An exchange in which only the bra has a partner. -/
theorem exchange_scattering (hf : MemLp f 2) (ht : MemLp t 2) (ne : i ≠ j) :
    SameIntegral (conj (F.addedWith i t) * F.addedBare f ∘ trade j)
      (F.integrand₂ j i (scattering f t)) :=
  (F.adjoint i ht ((memLp_tensor F.memLp hf).comp_measurePreserving
    (measurePreserving_trade j))).congr fun _ => by
      --> ⊢ F.integrand₂ j i (scattering f t) x✝ = match x✝ with | ((k, y), x) => (starRingEnd ℂ) (F.ψ k * t (k i, y, x)) * ((fun z => F.ψ z.1 * f z.2) ∘ trade j) (update k i x, y)
      simp [integrand₂, scattering, trade, ne.symm, update_comm ne]
      --> ⊢ (starRingEnd ℂ) (F.ψ x✝.1.1) * F.ψ (update (update x✝.1.1 j x✝.1.2) i x✝.2) * (f (x✝.1.1 j) * (starRingEnd ℂ) (t (x✝.1.1 i, x✝.1.2, x✝.2))) = (starRingEnd ℂ) (F.ψ x✝.1.1) * (starRingEnd ℂ) (t (x✝.1.1 i, x✝.1.2, x✝.2)) * (F.ψ (update (update x✝.1.1 j x✝.1.2) i x✝.2) * f (x✝.1.1 j))
      ring

/-- An exchange with the same partner in the bra and the ket. -/
theorem exchange_crossed (ht : MemLp t 2) (ne : i ≠ j) :
    SameIntegral (conj (F.addedWith i t) * F.addedWith i t ∘ trade j)
      (F.integrand₂ i j (crossed t)) :=
  ((F.adjoint_integral i ht ((F.isL2L1_amplitude i ht).comp (measurePreserving_trade j))).flip.map
    (measurePreserving_flip.prod (.id _))).contract fun _ _ => by
      simp [amplitude, trade, ne.symm, update_comm ne]
      --> ⊢ (starRingEnd ℂ) (F.ψ x✝¹.1.1) * (starRingEnd ℂ) (t (x✝¹.1.1 i, x✝¹.2, x✝)) * (F.ψ (update (update x✝¹.1.1 j x✝¹.2) i x✝¹.1.2) * t (x✝¹.1.2, x✝¹.1.1 j, x✝)) = (starRingEnd ℂ) (F.ψ x✝¹.1.1) * F.ψ (update (update x✝¹.1.1 j x✝¹.2) i x✝¹.1.2) * (t (x✝¹.1.2, x✝¹.1.1 j, x✝) * (starRingEnd ℂ) (t (x✝¹.1.1 i, x✝¹.2, x✝)))
      ring

/-! ### Removals of `j` -/

/-- Without partners, a removal has the same diagram as an exchange. -/
theorem removal_dyad (h : Integrable (F.integrand₁ j (dyad f))) :
    SameIntegral (conj (F.removedBare j f) * F.removedBare j f) (F.integrand₁ j (dyad f)) :=
  .symm <| .of_remove j <| .congr (.refl h) fun _ => by simp [integrand₁, dyad, trade]; /-> ⊢ (starRingEnd ℂ) (F.ψ x✝.1) * f (x✝.1 j) * (F.ψ (update x✝.1 j x✝.2) * (starRingEnd ℂ) (f x✝.2)) = (starRingEnd ℂ) (F.ψ x✝.1) * F.ψ (update x✝.1 j x✝.2) * (f (x✝.1 j) * (starRingEnd ℂ) (f x✝.2)) -/ ring

/-- With one partner, a removal has the same diagram as an exchange. -/
theorem removal_scattering (hf : MemLp f 2) (ht : MemLp t 2) (ne : i ≠ j) :
    SameIntegral (conj (F.removedBare j f) * F.removedWith j i t)
      (F.integrand₂ j i (scattering f t)) :=
  .symm <| .of_remove j <| (SameIntegral.refl (F.exchange_scattering hf ht ne).right).contract
    fun _ _ => by simp [integrand₂, scattering, trade, ne]; /-> ⊢ (starRingEnd ℂ) (F.ψ x✝¹.1) * F.ψ (update (update x✝¹.1 j x✝¹.2) i x✝) * (f (x✝¹.1 j) * (starRingEnd ℂ) (t (x✝¹.1 i, x✝¹.2, x✝))) = (starRingEnd ℂ) (F.ψ x✝¹.1) * f (x✝¹.1 j) * (F.ψ (update (update x✝¹.1 j x✝¹.2) i x✝) * (starRingEnd ℂ) (t (x✝¹.1 i, x✝¹.2, x✝))) -/ ring

/-- How to recognise the overlap of two removals with partners. -/
theorem SameIntegral.of_removedWith {W : Type*} [MeasureSpace W] {g : W → ℂ} (hi : i ≠ j)
    (hl : l ≠ j) (h : SameIntegral g fun (((k, y), x), z) =>
      conj (F.ψ k * t' (update k i x l, y, z)) *
        (F.ψ (update (update (update k j y) i x) l z) * t (x, k j, k i))) :
    SameIntegral g (conj (F.removedWith j i t) * F.removedWith j l t') :=
  .of_remove j <|
    (h.map ((measurePreserving_trade_last i).prod (.id _))).fubini.fubini.congr fun _ => by
      simp only [← integral_conj, ← integral_mul_const]
      simp [← integral_const_mul, trade, hi.symm, hl, update_comm hi.symm]
      --> ⊢ ∫ (a : X) (a_1 : X), (starRingEnd ℂ) (F.ψ (update x✝.1 i a)) * t (x✝.1 i, x✝.1 j, a) * (F.ψ (update (update x✝.1 j x✝.2) l a_1) * (starRingEnd ℂ) (t' (x✝.1 l, x✝.2, a_1))) = ∫ (x : X) (x_1 : X), (starRingEnd ℂ) (F.ψ (update x✝.1 i x)) * (starRingEnd ℂ) (t' (x✝.1 l, x✝.2, x_1)) * (F.ψ (update (update x✝.1 j x✝.2) l x_1) * t (x✝.1 i, x✝.1 j, x))
      congr! 4
      --> x✝¹ x✝ : X
      --> ⊢ (starRingEnd ℂ) (F.ψ (update x✝².1 i x✝¹)) * t (x✝².1 i, x✝².1 j, x✝¹) * (F.ψ (update (update x✝².1 j x✝².2) l x✝) * (starRingEnd ℂ) (t' (x✝².1 l, x✝².2, x✝))) = (starRingEnd ℂ) (F.ψ (update x✝².1 i x✝¹)) * (starRingEnd ℂ) (t' (x✝².1 l, x✝².2, x✝)) * (F.ψ (update (update x✝².1 j x✝².2) l x✝) * t (x✝².1 i, x✝².1 j, x✝¹))
      ring

/-- With the same partner in the bra and the ket, a removal gives the ladder, and not the crossed
ladder of an exchange. -/
theorem removal_ladder (ht : MemLp t 2) (ne : i ≠ j) :
    SameIntegral (conj (F.removedWith j i t) * F.removedWith j i t)
      (F.integrand₂ j i (ladder t)) := by
  have h := SameIntegral.refl <| (F.memLp_beside ht).star.integrable_mul <|
    (F.memLp_apart i ht).comp_measurePreserving
      (((measurePreserving_trade j).prod (.id _)).prod (.id _))
  --> h : SameIntegral ((star fun x => match x with | (((k, y), z), x) => F.ψ k * t (x, y, z)) * (fun x => match x with | (((k, y), z), x) => F.ψ (update k i z) * t (x, y, k i)) ∘ Prod.map (Prod.map (trade j) id) id) ((star fun x => match x with | (((k, y), z), x) => F.ψ k * t (x, y, z)) * (fun x => match x with | (((k, y), z), x) => F.ψ (update k i z) * t (x, y, k i)) ∘ Prod.map (Prod.map (trade j) id) id)
  refine (SameIntegral.of_removedWith F ne ne (h.flip.congr fun _ => ?_)).symm.contract
    fun _ _ => ?_
  --> x✝ : ((F.Configuration × X) × X) × X
  --> ⊢ (match x✝ with | (((k, y), x), z) => (starRingEnd ℂ) (F.ψ k * t (update k i x i, y, z)) * (F.ψ (update (update (update k j y) i x) i z) * t (x, k j, k i))) = ((star fun x => match x with | (((k, y), z), x) => F.ψ k * t (x, y, z)) * (fun x => match x with | (((k, y), z), x) => F.ψ (update k i z) * t (x, y, k i)) ∘ Prod.map (Prod.map (trade j) id) id) ((x✝.1.1, x✝.2), x✝.1.2)
  · simp [trade, ne]
  --> x✝¹ : (F.Configuration × X) × X;  x✝ : X
  --> ⊢ ((star fun x => match x with | (((k, y), z), x) => F.ψ k * t (x, y, z)) * (fun x => match x with | (((k, y), z), x) => F.ψ (update k i z) * t (x, y, k i)) ∘ Prod.map (Prod.map (trade j) id) id) (x✝¹, x✝) = (starRingEnd ℂ) (F.ψ x✝¹.1.1) * F.ψ (update (update x✝¹.1.1 j x✝¹.1.2) i x✝¹.2) * (t (x✝, x✝¹.1.1 j, x✝¹.1.1 i) * (starRingEnd ℂ) (t (x✝, x✝¹.1.2, x✝¹.2)))
  · simp [trade, ne]
    --> ⊢ (starRingEnd ℂ) (F.ψ x✝¹.1.1) * … * (F.ψ (update (update x✝¹.1.1 j x✝¹.1.2) i x✝¹.2) * t (x✝, x✝¹.1.1 j, x✝¹.1.1 i)) = (starRingEnd ℂ) (F.ψ x✝¹.1.1) * F.ψ (update (update x✝¹.1.1 j x✝¹.1.2) i x✝¹.2) * (t (x✝, x✝¹.1.1 j, x✝¹.1.1 i) * (starRingEnd ℂ) (t (x✝, x✝¹.1.2, x✝¹.2)))
    ring

/-- **The three-body terms are equal.** With two different partners, an exchange with `j` is the
same integral as a removal of `j`, because operators on different particles commute. -/
theorem exchange_eq_removal (ht : MemLp t 2) (ht' : MemLp t' 2) (apart : i ≠ j ∧ l ≠ j ∧ l ≠ i) :
    SameIntegral (conj (F.addedWith i t) * F.addedWith l t' ∘ trade j)
      (conj (F.removedWith j l t') * F.removedWith j i t) :=
  have ⟨hi, hl, ne⟩ := apart
  .of_removedWith F hl hi <| (F.adjoint_integral i ht
    ((F.isL2L1_amplitude l ht').comp (measurePreserving_trade j))).flip.congr fun _ => by
      --> ⊢ (match x✝ with | (((k, y), x), z) => (starRingEnd ℂ) (F.ψ k * t (update k l x i, y, z)) * (F.ψ (update (update (update k j y) l x) i z) * t' (x, k j, k l))) = match ((x✝.1.1, x✝.2), x✝.1.2) with | (((k, y), x), x') => (starRingEnd ℂ) (F.ψ k * t (k i, y, x)) * F.amplitude l t' (trade j ((update k i x, y), x').1, ((update k i x, y), x').2)
      simp [amplitude, trade, hi.symm, hl, ne, ne.symm, update_comm hi, update_comm ne]

end Jellium.Fermions

end

end Jellium.Lower.Fermions.Diagrams

section Jellium.Lower.Fermions.Conditions

/-!
# The conditions P, G and T2

The mean of a square is nonnegative. For operators that are quadratic in `c` and `c†`, this gives
the conditions P and G on the density matrices. The square of a cubic operator also has a three-body
term. But if `A` and `B` have the same cubic part, that term cancels in `A† A + B B†`. This is
Erdahl's condition T2, here with both of its linear terms.

`B†` adds a particle, so `⟨B B†⟩` is a *direct* overlap, less an *exchange* with each old particle
of the same species. `A` removes a particle, so `⟨A† A⟩` is a sum of *removals*. We write all three
as sums of diagrams, and add them up.

The partner of the new particle keeps its species. So if the species are the two spins, we leave out
operators such as `c†↑ c†↑ c↓`. With one species, whose variable includes the spin, we get all of
T2.

## Main statements

* `Fermions.T2` holds for any species, any measure space and all square integrable kernels.
* Its ingredients also give `γ_dyad_nonneg`, `Fermions.P`, `Fermions.G` and `Fermions.flipG`.
-/

open Finset MeasureTheory
open scoped ComplexConjugate RealInnerProductSpace Shortcuts

noncomputable section

namespace Jellium.Fermions

variable {ι X : Type*} [MeasureSpace X] (F : Fermions ι X)

/-! ### One dressed particle

In this section, the partner `i` has the vertex `t i`.
-/

section One

variable (f : X → ℂ) (t : Fin F.N → X × X × X → ℂ) (j : Fin F.N)

/-- The state with an added dressed particle, before it is antisymmetrised. -/
def added (z : F.Configuration × X) : ℂ := F.addedBare f z + ∑ i, F.addedWith i (t i) z

/-- The overlaps in which `j` is removed with two different partners. -/
def threeBody : ℝ :=
  ∑ i ∈ univ.erase j, ∑ l ∈ (univ.erase j).erase i, ∫ k,
    (conj (F.removedWith j l (t l) k) * F.removedWith j i (t i) k).re

/-- Swapping two old particles of one species changes the sign, and renames the partner. -/
theorem addedWith_swap {i j} (ne : i ≠ j) (same : F.species i = F.species j) (l t k y) :
    F.addedWith l t (k ∘ Equiv.swap i j, y) = -F.addedWith (Equiv.swap i j l) t (k, y) := by
  simp only [addedWith, amplitude, ← integral_neg, ← neg_mul, ← F.antisymm ne same,
    Function.update_comp_equiv, Equiv.symm_apply_apply, Function.comp_apply]

/-- The sum over all partners is still antisymmetric in the old particles. -/
theorem added_swap {i j} (ne : i ≠ j) (same : F.species i = F.species j) (eq : t i = t j) (k y) :
    F.added f t (k ∘ Equiv.swap i j, y) = -F.added f t (k, y) := by
  rw [added, added, ← Equiv.sum_comp (.swap i j)]
  --> ⊢ F.addedBare f (k ∘ ⇑(Equiv.swap i j), y) + ∑ i_1, F.addedWith ((Equiv.swap i j) i_1) (t ((Equiv.swap i j) i_1)) (k ∘ ⇑(Equiv.swap i j), y) = -(F.addedBare f (k, y) + ∑ i, F.addedWith i (t i) (k, y))
  simp [addedBare, F.antisymm ne same, F.addedWith_swap ne same, Equiv.apply_swap_eq_self eq,
    add_comm]

variable [SigmaFinite (volume : Measure X)] {f t} (hf : MemLp f 2) (ht : ∀ i, MemLp (t i) 2)
include hf ht

/-- The diagrams of the direct overlap. -/
theorem hasIntegral_direct :
    HasIntegral (fun z => ⟪F.added f t z, F.added f t z⟫) (F.normSq * (∫ y, ‖f y‖ ^ 2) +
      ∑ i, (2 * F.mean₁ i (meanField f (t i)) +
        F.mean₁ i (collision (t i) (t i)) + ∑ l ∈ univ.erase i, F.mean₂ i l (ring (t i) (t l)))) :=
  hasIntegral_square (.id _) (fun _ => rfl) univ (F.direct_bare hf)
    (fun i _ => (F.direct_meanField i hf (ht i)).inner)
    (fun i _ => (F.direct_collision i (ht i) (ht i)).inner)
    fun i _ l hl => (F.direct_ring (ht i) (ht l) (ne_of_mem_erase hl)).inner

/-- The diagrams of the exchange with the particle `j`. -/
theorem hasIntegral_exchange :
    HasIntegral (fun z => ⟪F.added f t z, F.added f t (trade j z)⟫)
      (F.mean₁ j (dyad f) + 2 * F.mean₁ j (meanField f (exchanged (t j))) +
        F.mean₁ j (collision (t j) (exchanged (t j))) + F.threeBody t j +
        ∑ i ∈ univ.erase j, (2 * F.mean₂ j i (scattering f (t i)) + F.mean₂ i j (crossed (t i)) +
          F.mean₂ j i (ring (exchanged (t j)) (t i)) +
          F.mean₂ i j (ring (t i) (exchanged (t j))))) := by
  -- First take the terms in which `j` is not a partner.
  have hT := measurePreserving_trade (X := X) j
  --> hT : MeasurePreserving (trade j) volume volume
  have others := hasIntegral_square hT (trade_trade j) (univ.erase j) (F.exchange_dyad j hf).inner
    (fun i hi => (F.exchange_scattering hf (ht i) (ne_of_mem_erase hi)).inner)
    (fun i hi => (F.exchange_crossed (ht i) (ne_of_mem_erase hi)).inner)
    fun i hi l hl => (F.exchange_eq_removal (ht i) (ht l) (by grind)).inner
  -- If `j` is itself a partner, the exchange is a direct overlap with the exchanged vertex.
  have hx := memLp_exchanged (ht j)
  --> hx : MemLp (exchanged (t j)) 2 volume
  have field := (F.direct_meanField j hf hx).inner
  --> field : HasIntegral (fun w => ⟪F.addedWith j (exchanged (t j)) w, F.addedBare f w⟫) (∫ (z : F.Configuration × X), (F.integrand₁ j (meanField f (exchanged (t j))) z).re)
  have own := ((field.map hT).add field).add (F.direct_collision j (ht j) hx).inner
  have rings := HasIntegral.sum fun i (hi : i ∈ univ.erase j) =>
    ((F.direct_ring hx (ht i) (ne_of_mem_erase hi)).inner.map hT).add
      (F.direct_ring (ht i) hx (ne_of_mem_erase hi).symm).inner
  --> rings : HasIntegral (fun x => ∑ i ∈ univ.erase j, (⟪F.addedWith j (exchanged (t j)) (trade j x), F.addedWith i (t i) (trade j x)⟫ + ⟪F.addedWith i (t i) x, F.addedWith j (exchanged (t j)) x⟫)) (∑ i ∈ univ.erase j, ((∫ (z : (F.Configuration × X) × X), (F.integrand₂ j i (ring (exchanged (t j)) (t i)) z).re) + ∫ (z : (F.Configuration × X) × X), (F.integrand₂ i j (ring (t i) (exchanged (t j))) z).re))
  refine ((others.add own).add rings).congr (fun z => ?_) ?_
  --> z : (Fin F.N → X) × X  ⊢ (long)
  · simp only [added, ← add_sum_erase _ _ (mem_univ j), ← addedWith_trade, trade_trade j z,
      sum_add_distrib, ← sum_inner, ← inner_sum, inner_add_left, inner_add_right,
      real_inner_comm (F.addedBare f z)]
    ring
  · simp only [mean₁, mean₂, threeBody, sum_add_distrib, Pi.mul_apply, Pi.conj_apply]
    ring

/-- The diagrams of the removal of `j`, which add up to a squared norm. -/
theorem removal_nonneg :
    0 ≤ F.mean₁ j (dyad f) + F.threeBody t j +
      ∑ i ∈ univ.erase j, (2 * F.mean₂ j i (scattering f (t i)) + F.mean₂ j i (ladder (t i))) := by
  have norm := hasIntegral_square (.id _) (fun _ => rfl) (univ.erase j)
    (F.removal_dyad (F.exchange_dyad j hf).right).inner
    (fun i hi => (F.removal_scattering hf (ht i) (ne_of_mem_erase hi)).inner')
    (fun i hi => (F.removal_ladder (ht i) (ne_of_mem_erase hi)).inner) fun i hi l hl =>
      (SameIntegral.refl (F.exchange_eq_removal (ht i) (ht l) (by grind)).right).inner'
  refine (norm.nonneg fun _ => real_inner_self_nonneg).trans_eq ?_
  --> ⊢ (∫ (z : F.Configuration × X), (F.integrand₁ j (dyad f) z).re) + ∑ i ∈ univ.erase j, (((2 * ∫ (z : (F.Configuration × X) × X), (F.integrand₂ j i (scattering f (t i)) z).re) + ∫ (z : (F.Configuration × X) × X), (F.integrand₂ j i (ladder (t i)) z).re) + ∑ l ∈ (univ.erase j).erase i, ∫ (z : { i // i ≠ j } → X), (((starRingEnd (({ i // i ≠ j } → X) → ℂ)) (F.removedWith j l (t l)) * F.removedWith j i (t i)) z).re) = …
  rw [sum_add_distrib, ← add_assoc, add_right_comm]
  --> ⊢ (… + ∑ x ∈ univ.erase j, ∑ l ∈ (univ.erase j).erase x, ∫ (z : { i // i ≠ j } → X), ((… * F.removedWith j x (t x)) z).re) + ∑ x ∈ univ.erase j, ((2 * ∫ (z : (F.Configuration × X) × X), (F.integrand₂ j x (scattering f (t x)) z).re) + ∫ (z : (F.Configuration × X) × X), (F.integrand₂ j x (ladder (t x)) z).re) = …
  rfl

end One

/-! ### The kernels of T2

A new particle of the species `σ` has the orbital `f σ`, and the vertex `t σ τ` with a partner of
the species `τ`. Each line of a diagram keeps its species, so a closed loop is summed over them.
-/

section Kernels

variable {𝕜 : Type*} [RCLike 𝕜] [Fintype ι] (f : ι → X → 𝕜) (t : ι → ι → X × X × X → 𝕜) (σ τ : ι)
  (a b c d : X)

/-- The direct and the exchanged mean field. -/
def meanFields : 𝕜 := ∑ ρ, meanField (f ρ) (t ρ σ) a c - meanField (f σ) (exchanged (t σ σ)) a c

/-- The one-body part of the anticommutators of the cubic operators. -/
def collisions : 𝕜 := ∑ ρ, collision (t ρ σ) (t ρ σ) a c - collision (t σ σ) (exchanged (t σ σ)) a c

/-- The two-body part of the anticommutators of the cubic operators: a ladder, a ring with its two
exchanges, and a crossed ladder. -/
def products : 𝕜 :=
  ladder (t σ τ) a b c d +
    (∑ ρ, ring (t ρ σ) (t ρ τ) a b c d - ring (exchanged (t σ σ)) (t σ τ) a b c d -
      ring (t τ σ) (exchanged (t τ τ)) a b c d) - crossed (t τ σ) a b c d

end Kernels

/-! ### The conditions -/

variable [SigmaFinite (volume : Measure X)] {t : ι → ι → X × X × X → ℂ}

/-- The one-body density matrix is positive. The orbitals need not be in `L²`. -/
theorem γ_dyad_nonneg {f : ι → X → ℂ} (h : ∀ j σ, Integrable (F.integrand₁ j (dyad (f σ)))) :
    0 ≤ F.γ fun σ => dyad (f σ) :=
  sum_nonneg fun _ _ => (F.removal_dyad (h _ _)).inner.nonneg fun _ => real_inner_self_nonneg

/-- **The condition P** for the operators `∫ t σ τ (p, y, z) c†_σ(y) c†_τ(z)`, which add a pair,
summed over their labels `σ`, `τ` and `p`. -/
theorem P (ht : ∀ σ τ, MemLp (t σ τ) 2) : 0 ≤ F.Γ fun σ τ => ladder (t σ τ) :=
  sum_nonneg fun _ _ => sum_nonneg fun _ hi =>
    (F.removal_ladder (ht _ _) (ne_of_mem_erase hi)).inner.nonneg fun _ => real_inner_self_nonneg

/-- **The condition G** for the operators `f p + ∑ σ, ∫ t σ (x, p, z) c†_σ(z) c_σ(x)`, summed over
their label `p`. -/
theorem G {f : X → ℂ} {t : ι → X × X × X → ℂ} (hf : MemLp f 2) (ht : ∀ σ, MemLp (t σ) 2) :
    0 ≤ F.normSq * (∫ p, ‖f p‖ ^ 2) +
      F.γ (fun σ a c => 2 * meanField f (t σ) a c + collision (t σ) (t σ) a c) +
      F.Γ fun σ τ => ring (t σ) (t τ) := by
  refine ((F.hasIntegral_direct hf (ht <| F.species ·)).nonneg
    fun _ => real_inner_self_nonneg).trans_eq ?_
  --> ⊢ (F.normSq * ∫ (y : X), ‖f y‖ ^ 2) + ∑ i, (2 * F.mean₁ i (meanField f (t (F.species i))) + F.mean₁ i (collision (t (F.species i)) (t (F.species i))) + ∑ l ∈ univ.erase i, F.mean₂ i l (ring (t (F.species i)) (t (F.species l)))) = …
  rw [sum_add_distrib, ← add_assoc]
  --> ⊢ (F.normSq * ∫ (y : X), ‖f y‖ ^ 2) + ∑ x, (2 * F.mean₁ x (meanField f (t (F.species x))) + F.mean₁ x (collision (t (F.species x)) (t (F.species x)))) + ∑ x, ∑ l ∈ univ.erase x, F.mean₂ x l (ring (t (F.species x)) (t (F.species l))) = …
  exact congrArg (_ + · + _) <| sum_congr rfl fun i _ =>
    ((F.direct_meanField i hf (ht _)).re.const_mul 2).add (F.direct_collision i (ht _) (ht _)).re
      |>.eq_integral fun _ => by simp only [integrand₁, two_mul, mul_add, Complex.add_re]

variable [Fintype ι]

/-- **The condition G with a flip**, for the operators `∫ t σ τ (x, y, p) c†_τ(y) c_σ(x)`, summed
over their labels `σ`, `τ` and `p`. -/
theorem flipG (ht : ∀ σ τ, MemLp (t σ τ) 2) :
    F.Γ (fun σ τ => crossed (t σ τ)) ≤ F.γ fun σ a c => ∑ τ, collision (t σ τ) (t σ τ) a c := by
  classical
  refine sum_le_sum fun i _ => ?_
  --> i : Fin F.N;  x✝ : i ∈ univ
  --> ⊢ ∑ j ∈ univ.erase i, F.mean₂ i j ((fun σ τ => crossed (t σ τ)) (F.species i) (F.species j)) ≤ F.mean₁ i ((fun σ a c => ∑ τ, collision (t σ τ) (t σ τ) a c) (F.species i))
  have norm (τ) := F.direct_collision i (ht (F.species i) τ) (ht (F.species i) τ)
  --> norm : ∀ (τ : ι), SameIntegral ((starRingEnd (F.Configuration × X → ℂ)) (F.addedWith i (t (F.species i) τ)) * F.addedWith i (t (F.species i) τ)) (F.integrand₁ i (collision (t (F.species i) τ) (t (F.species i) τ)))
  rw [← sum_fiberwise _ F.species]
  --> ⊢ ∑ j, ∑ i_1 ∈ univ.erase i with F.species i_1 = j, F.mean₂ i i_1 ((fun σ τ => crossed (t σ τ)) (F.species i) (F.species i_1)) ≤ …
  refine (sum_le_sum fun τ _ => ?_).trans_eq <| (HasIntegral.total (norm · |>.re))
    |>.eq_integral fun _ => by simp only [integrand₁, mul_sum, Complex.re_sum]
  -- The term with the partner `i` obeys the Pauli principle for all the other particles.
  --> τ : ι;  x✝ : τ ∈ univ
  --> ⊢ ∑ i_1 ∈ univ.erase i with F.species i_1 = τ, … ≤ ∫ (z : F.Configuration × X), (F.integrand₁ i (collision (t (F.species i) τ) (t (F.species i) τ)) z).re
  refine sum_trade_le (norm τ).inner _ (fun j hj => ?_) fun j hj l hl ne k y => ?_
  --> j : Fin F.N;  hj : j ∈ {i ∈ univ.erase i | F.species i = τ}
  --> ⊢ HasIntegral (fun z => ⟪F.addedWith i (t (F.species i) τ) z, F.addedWith i (t (F.species i) τ) (trade j z)⟫) (F.mean₂ i j ((fun σ τ => crossed (t σ τ)) (F.species i) (F.species j)))
  · exact (mem_filter.1 hj).2 ▸ (F.exchange_crossed (ht _ _) (by grind)).inner
  --> j : Fin F.N;  hj : j ∈ {i ∈ univ.erase i | F.species i = τ};  l : Fin F.N
  --> hl : l ∈ {i ∈ univ.erase i | F.species i = τ};  ne : j ≠ l;  k : Fin F.N → X;  y : X
  --> ⊢ F.addedWith i (t (F.species i) τ) (k ∘ ⇑(Equiv.swap j l), y) = -F.addedWith i (t (F.species i) τ) (k, y)
  · rw [F.addedWith_swap ne (by grind), Equiv.swap_apply_of_ne_of_ne] <;> grind

/-- `⟨B B†⟩ ≥ 0`, summed over the species of the new particle: the exchanges `a` add up to at most
the direct overlaps `c`. -/
theorem sum_exchange_le {f : ι → X → ℂ} {a : Fin F.N → ℝ} {c : ι → ℝ} :
    letI Φ (σ) := F.added (f σ) (t σ <| F.species ·)
    (∀ σ, HasIntegral (fun z => ⟪Φ σ z, Φ σ z⟫) (c σ)) →
    (∀ j, HasIntegral (fun z => ⟪Φ (F.species j) z, Φ (F.species j) (trade j z)⟫) (a j)) →
    ∑ j, a j ≤ ∑ σ, c σ := fun direct exchange => by
  --> ⊢ ∑ j, a j ≤ ∑ σ, c σ
  classical
  rw [← sum_fiberwise _ F.species]
  --> ⊢ ∑ j, ∑ i with F.species i = j, a i ≤ ∑ σ, c σ
  exact sum_le_sum fun σ _ =>
    sum_trade_le (direct σ) _ (fun j hj => (mem_filter.1 hj).2 ▸ exchange j)
      fun i hi j hj ne => F.added_swap _ _ ne (by grind) (by grind)

/-- **The condition T2**, which is `0 ≤ ∑ σ, ⟨A_σ† A_σ + B_σ B_σ†⟩` in normal order. Here

    B_σ† = ∫ f σ y c†_σ(y) + ∑ τ, ∫ t σ τ (x, y, z) c†_σ(y) c†_τ(z) c_τ(x),

and `A_σ†` has the orbital `f σ + g σ` instead. -/
theorem T2 {f g : ι → X → ℂ} (hf : ∀ σ, MemLp (f σ) 2) (hg : ∀ σ, MemLp (g σ) 2)
    (ht : ∀ σ τ, MemLp (t σ τ) 2) :
    0 ≤ F.normSq * (∑ σ, ∫ y, ‖f σ y‖ ^ 2) +
      F.γ (fun σ a c =>
        dyad (f σ + g σ) a c - dyad (f σ) a c + 2 * meanFields f t σ a c + collisions t σ a c) +
      F.Γ fun σ τ a b c d => 2 * scattering (g σ) (t σ τ) a b c d + products t σ τ a b c d := by
  let s := F.species
  have sum (σ) := (hf σ).add (hg σ)
  --> sum : ∀ (σ : ι), MemLp (f σ + g σ) 2 volume
  have hx (σ) := memLp_exchanged (ht σ σ)
  -- Every diagram converges, so the means of the two kernels split into those of their diagrams.
  --> hx : ∀ (σ : ι), MemLp (exchanged (t σ σ)) 2 volume
  have one (i) := ((F.exchange_dyad i (sum (s i))).re.sub (F.exchange_dyad i (hf (s i))).re)
    |>.add (.const_mul (.sub (.total fun ρ => (F.direct_meanField i (hf ρ) (ht ρ (s i))).re)
      (F.direct_meanField i (hf (s i)) (hx (s i))).re) 2)
    |>.add (.total fun ρ => (F.direct_collision i (ht ρ (s i)) (ht ρ (s i))).re)
    |>.sub (F.direct_collision i (ht (s i) (s i)) (hx (s i))).re
  have two (i j) (ne : j ≠ i) := (F.exchange_scattering (sum (s i)) (ht (s i) (s j)) ne).re
    |>.sub (F.exchange_scattering (hf (s i)) (ht (s i) (s j)) ne).re |>.const_mul 2
    |>.add (F.removal_ladder (ht (s i) (s j)) ne).re
    |>.add (.total fun ρ => (F.direct_ring (ht ρ (s i)) (ht ρ (s j)) ne).re)
    |>.sub (F.direct_ring (hx (s i)) (ht (s i) (s j)) ne).re
    |>.sub ((F.direct_ring (ht (s j) (s i)) (hx (s j)) ne).re.add
      (F.exchange_crossed (ht (s j) (s i)) ne.symm).re)
  refine le_of_le_of_eq ?_ <|
    congrArg₂ (_ + · + ·) (sum_congr rfl fun i _ => (one i).eq_integral fun _ => ?_) <|
    sum_congr rfl fun i _ =>
      sum_congr rfl fun j hj => (two i j (ne_of_mem_erase hj)).eq_integral fun _ => ?_
  -- Add the two squares. Their three-body terms cancel.
  · have removal := univ.sum_nonneg fun j _ => F.removal_nonneg j (sum (s j)) (ht (s j) <| s ·)
    --> removal : 0 ≤ ∑ i, (F.mean₁ i (dyad (f (s i) + g (s i))) + F.threeBody (fun x => t (s i) (s x)) i + ∑ i_1 ∈ univ.erase i, (2 * F.mean₂ i i_1 (scattering (f (s i) + g (s i)) (t (s i) (s i_1))) + F.mean₂ i i_1 (ladder (t (s i) (s i_1)))))
    --> ⊢ (long)
    have pauli := F.sum_exchange_le (fun σ => F.hasIntegral_direct (hf σ) (ht σ <| s ·))
      fun j => F.hasIntegral_exchange j (hf (s j)) (ht (s j) <| s ·)
    have swap := sum_pairs_comm fun i j => F.mean₂ i j (crossed (t (s j) (s i))) +
      F.mean₂ i j (ring (t (s j) (s i)) (exchanged (t (s j) (s j))))
    --> swap : ∑ i, ∑ j ∈ univ.erase i, (F.mean₂ i j (crossed (t (s j) (s i))) + F.mean₂ i j (ring (t (s j) (s i)) (exchanged (t (s j) (s j))))) = ∑ j, ∑ i ∈ univ.erase j, (F.mean₂ i j (crossed (t (s j) (s i))) + F.mean₂ i j (ring (t (s j) (s i)) (exchanged (t (s j) (s j)))))
    --> ⊢ (long)
    simp only [mean₁, mean₂, sum_add_distrib, sum_sub_distrib, ← mul_sum,
      sum_comm (γ := Fin F.N) (α := ι)] at removal pauli swap ⊢
    --> removal : 0 ≤ (∑ x, ∫ (z : F.Configuration × X), (F.integrand₁ x (dyad (f (s x) + g (s x))) z).re) + ∑ x, F.threeBody (fun x_1 => t (s x) (s x_1)) x + ((2 * ∑ i, ∑ i_1 ∈ univ.erase i, ∫ (z : (F.Configuration × X) × X), (F.integrand₂ i i_1 … z).re) + ∑ x, ∑ x_1 ∈ univ.erase x, ∫ (z : (F.Configuration × X) × X), (F.integrand₂ x x_1 (ladder (t (s x) (s x_1))) z).re)
    --> ⊢ (long)
    linarith
  --> i : Fin F.N;  x✝¹ : i ∈ univ;  x✝ : F.Configuration × X  ⊢ (long)
  all_goals
    simp only [integrand₁, integrand₂, meanFields, collisions, products, scattering, s, two_mul,
      Pi.add_apply, ← Complex.add_re, ← Complex.sub_re, ← Complex.re_sum, ← mul_sum]
    exact congrArg _ (by ring)

end Jellium.Fermions

end

end Jellium.Lower.Fermions.Conditions

/-!
----------------------------------------------------------------------------------------------------
# Chapter 24. The gas

A `Gas` consists of a momentum distribution and a two-body density matrix that obey the condition
`T2`, which is an inequality between integrals over momenta. A `Mixture` also keeps the spins apart.

* `Kernel.Basic`: The electron gas in terms of kernels
* `Kernel.Products`: Products of kernels
* `Kernel.Cumulant`: The condition T2 for the cumulant
* `Kernel.Exchange`: Exchanging the momenta of a kernel
* `Mixture.Observables`: Positive observables in momentum space
* `Mixture.Basic`: An infinite gas of several species
* `Mixture.Average`: The average over the spins
-/

section Jellium.Lower.Kernel.Basic

/-!
# The electron gas in terms of kernels

The energy of a homogeneous state depends only on its momentum distribution `n` and its two-body
density matrix `Γ`. Not every such pair comes from fermions, but those that do obey `0 ≤ ⟨A† A⟩` for
all operators `A`. The structure `Gas` lists the cases of this that we need, which quantum chemists
call the conditions P, G and T2. A bound that holds for every `Gas` then holds for electrons, as the
folders `Mixture` and `Sample` show. So the rest of the argument needs no wave functions.

## Conventions

* A two-body operator has a *kernel* `w k₁ k₂ k₃ k₄`, where `k₃` goes to `k₁` and `k₄` to `k₂`, each
  with its spin. We also call these momenta `a b c d`.
* Its mean `Γ w` is an integral over the *shell* `k₁ + k₂ = k₃ + k₄`. There `Γ` is a signed measure,
  since even the Fermi sea gives it delta functions.
* A *cubic kernel* `t` stands for the operator `X = ∫ t (k₂, k₃, k₄) (c†(k₂) c(k₄)) c(k₃)`, where
  the bracket is summed over the spins. It removes one electron and scatters another.
* There are `ν` states of spin. All means are per spin, and per volume `(2 π) ^ 3`, so that
  `F = ∫ n` is the volume of the Fermi ball, and there are no other constants.
-/

open MeasureTheory

noncomputable section

namespace Jellium

/-- A function of two outgoing and two incoming momenta. -/
abbrev TwoBody := Space → Space → Space → Space → ℝ

/-- The values of a kernel where momentum is conserved, as a function of `k₂`, `k₃` and `k₄`. -/
abbrev onShell (w : TwoBody) (k : Triple) : ℝ := w (k.2.1 + k.2.2 - k.1) k.1 k.2.1 k.2.2

/-- `w` is measurable on the shell, and decays exponentially there. -/
abbrev IsKernel (w : TwoBody) : Prop := Decays (onShell w)

/-- A signed measure on the shell, of at most polynomial growth. -/
structure ShellMeasure where
  /-- A positive and a negative part. -/
  part : Bool → Measure Triple
  [temperate : ∀ s, (part s).HasTemperateGrowth]

namespace ShellMeasure

attribute [instance] temperate

/-- The integral of a kernel. -/
@[coe] def toFun (Γ : ShellMeasure) (w : TwoBody) : ℝ :=
  ∫ k, onShell w k ∂Γ.part true - ∫ k, onShell w k ∂Γ.part false

instance : CoeFun ShellMeasure fun _ => TwoBody → ℝ := ⟨toFun⟩

variable (Γ : ShellMeasure) {v w : TwoBody}

/-- A kernel matters only where momentum is conserved. -/
theorem congr (h : ∀ a b c d, a + b = c + d → v a b c d = w a b c d) : Γ v = Γ w := by
  simp only [toFun, onShell, h _ _ _ _ (sub_add_cancel ..)]

theorem add (hv : IsKernel v) (hw : IsKernel w) :
    Γ (fun a b c d => v a b c d + w a b c d) = Γ v + Γ w :=
  (congrArg₂ _ (integral_add hv.integrable hw.integrable)
    (integral_add hv.integrable hw.integrable)).trans (add_sub_add_comm ..)

theorem sub (hv : IsKernel v) (hw : IsKernel w) :
    Γ (fun a b c d => v a b c d - w a b c d) = Γ v - Γ w :=
  (congrArg₂ _ (integral_sub hv.integrable hw.integrable)
    (integral_sub hv.integrable hw.integrable)).trans (sub_sub_sub_comm ..)

theorem const_mul (r : ℝ) (w : TwoBody) : Γ (fun a b c d => r * w a b c d) = r * Γ w := by
  simp only [toFun, onShell, integral_const_mul, mul_sub]

theorem sum {ι : Type*} (s : Finset ι) {w : ι → TwoBody} (h : ∀ i ∈ s, IsKernel (w i)) :
    Γ (fun a b c d => ∑ i ∈ s, w i a b c d) = ∑ i ∈ s, Γ (w i) :=
  (congrArg₂ _ (integral_finsetSum s fun i hi => (h i hi).integrable)
    (integral_finsetSum s fun i hi => (h i hi).integrable)).trans (Finset.sum_sub_distrib ..).symm

theorem tendsto {W : ℕ → TwoBody} (h : Converges (fun m => onShell (W m)) (onShell w)) :
    Filter.Tendsto (fun m => Γ (W m)) .atTop (nhds (Γ w)) :=
  (h.tendsto_integral (Γ.part _)).sub (h.tendsto_integral (Γ.part _))

instance (s : Bool) : SigmaFinite (Γ.part s) :=
  ⟨⟨⟨_, fun _ => trivial, fun n : ℕ =>
      (integrable_exp_neg_mul_norm (Γ.part s) one_pos).measure_ge_lt_top (Real.exp_pos (-n)),
    Set.iUnion_eq_univ_iff.2 fun k => by simpa using exists_nat_ge ‖k‖⟩⟩⟩

/-- The mean of an integral of kernels is the integral of their means. -/
theorem hasIntegral {w : Space → TwoBody}
    (h : Decays fun x : Triple × Space => onShell (w x.2) x.1) :
    HasIntegral (fun r => Γ (w r)) (Γ fun a b c d => ∫ r, w r a b c d) :=
  (h.hasIntegral_swap (Γ.part _)).sub (h.hasIntegral_swap (Γ.part _))

end ShellMeasure

/-- `ν` times a cubic kernel, less its exchange. A contraction gives this combination, because the
direct term has a closed loop of spin. -/
def spinTrace (ν : ℝ) (t : Triple → ℝ) (k : Triple) : ℝ := ν * t k - t (k.1, k.2.2, k.2.1)

/-- The product of a cubic kernel with itself in the channel of pairs. -/
def ladder (t : Triple → ℝ) : TwoBody := fun a b c d => ∫ p, t (p, a, b) * t (p, c, d)

/-- The two-body part of `X† X + X X†`, where `X` has the cubic kernel `t`. Each term contracts one
line, of momentum `p`. The first is the ladder of two electrons, and the others are the rings and
the ladder of an electron and a hole. -/
def channelProducts (ν : ℝ) (t : Triple → ℝ) : TwoBody := fun a b c d =>
  (∫ p, t (p, a, b) * t (p, c, d)) +
    (ν * (∫ p, t (d, p, b) * t (a, p, c)) - (∫ p, t (d, p, b) * t (a, c, p)) -
      ∫ p, t (d, b, p) * t (a, p, c)) -
    ∫ p, t (c, b, p) * t (a, d, p)

/-- What we know about any homogeneous state of fermions with `ν` states of spin, whose Fermi ball
would have the volume `F`. -/
structure Gas (ν F : ℝ) where
  /-- The momentum distribution, averaged over the spins. -/
  n : Space → ℝ
  /-- The two-body density matrix. -/
  Γ : ShellMeasure
  /-- Either one spin is absent, or we average over both. -/
  spins : ν = 1 ∨ ν = 2
  measurable_n : Measurable n
  n_nonneg k : 0 ≤ n k
  /-- The Pauli principle. -/
  n_le_one k : n k ≤ 1
  hasIntegral_n : HasIntegral n F
  /-- The kinetic energy is finite. -/
  integrable_n_sq : Integrable fun k => n k * ‖k‖ ^ 2
  /-- The two electrons are identical. -/
  Γ_swap {w} : IsKernel w → Γ (fun a b c d => w b a d c) = Γ w
  /-- `Γ` is Hermitian. -/
  Γ_comm {w} : IsKernel w → Γ (fun a b c d => w c d a b) = Γ w
  /-- If all spins are parallel, `Γ` is antisymmetric in the incoming momenta. -/
  Γ_exchange {w} : ν = 1 → IsKernel w → Γ (fun a b c d => w a b d c) = -Γ w
  /-- The condition P, for the operators `∫ t (p, k, k') c(k') c(k)`, integrated over their label
  `p`. -/
  Γ_ladder_nonneg {t} : Decays t → 0 ≤ Γ (ladder t)
  /-- The condition G for the charge: the square of `∫ B (p, k, k') c†(k) c(k') - ν b p`, integrated
  over the label `p`. -/
  chargeG {B : Triple → ℝ} {b : Space → ℝ} : Decays B → Decays b →
    0 ≤ ν * (∫ p, b p ^ 2) - 2 * ν * (∫ k, n k * ∫ p, b p * B (p, k, k)) +
      (∫ k, n k * ∫ p, ∫ q, B (p, q, k) ^ 2) +
      Γ fun k₁ k₂ k₃ k₄ => ∫ p, B (p, k₃, k₁) * B (p, k₂, k₄)
  /-- The condition G for the spin: the square of `∫ B (k, k') c†(k) σ c(k')`, summed over the Pauli
  matrices `σ`. -/
  spinG {B : Space × Space → ℝ} : Decays B →
    Γ (fun k₁ k₂ k₃ k₄ => ν * (B (k₄, k₁) * B (k₂, k₃)) + B (k₃, k₁) * B (k₂, k₄)) ≤
      (ν ^ 2 - 1) * ∫ k, n k * ∫ q, B (q, k) ^ 2
  /-- The condition T2, `0 ≤ ⟨A† A + B B†⟩`, for `B = X + ∫ b k c(k)` and `A = B + ∫ d k c(k)`,
  where `X` has the cubic kernel `t`. The three-body terms of the two squares cancel. -/
  T2 {t : Triple → ℝ} {d b : Space → ℝ} : Decays t → IsMultiplier d → Decays b →
    0 ≤ (∫ k, b k ^ 2) + 2 * (∫ k, n k * (d k * b k)) + (∫ k, n k * d k ^ 2) +
      2 * (∫ k, n k * ∫ p, b p * spinTrace ν t (k, p, k)) +
      (∫ k, n k * ∫ p, ∫ q, t (k, p, q) * spinTrace ν t (k, p, q)) +
      2 * Γ (fun k₁ k₂ k₃ k₄ => d k₁ * t (k₂, k₃, k₄)) + Γ (channelProducts ν t)

end Jellium

end

end Jellium.Lower.Kernel.Basic

section Jellium.Lower.Kernel.Products

/-!
# Products of kernels

The kernels that appear in the positivity conditions decay, and depend continuously on their
factors.

We need the first fact whenever we use the linearity of `Γ`, and the second to extend a condition
from continuous factors to all others.

Each proof starts from the product of the factors, as a function of all their momenta. It restricts
that to the subspace on which the lines of the diagram are joined, and integrates over any loop.
-/

open MeasureTheory

namespace Jellium

variable {T : ℕ → Triple → ℝ} {t : Triple → ℝ} {ν : ℝ}

/-- A product of two factors `t`, whose arguments are given by `L`, integrated over a shared
momentum. -/
theorem Converges.contraction (h : Converges T t)
    (L : Space → Space → Space → Space → Space → Triple × Triple)
    (hL : IsSubstitution fun x : Triple × Space =>
        L (x.1.2.1 + x.1.2.2 - x.1.1) x.1.1 x.1.2.1 x.1.2.2 x.2 := by substitution) :
    Converges (fun m => onShell fun a b c d => ∫ p, T m (L a b c d p).1 * T m (L a b c d p).2)
      (onShell fun a b c d => ∫ p, t (L a b c d p).1 * t (L a b c d p).2) :=
  ((h.mul_prod h).comp _ hL).integral

/-- The loop integrals depend continuously on the kernel. -/
theorem Converges.channelProducts (h : Converges T t) :
    Converges (fun m => onShell (channelProducts ν (T m))) (onShell (channelProducts ν t)) :=
  have h1 := h.contraction fun a b c d p => ((p, a, b), p, c, d)
  have h2 := h.contraction fun a b c d p => ((d, p, b), a, p, c)
  have h3 := h.contraction fun a b c d p => ((d, p, b), a, c, p)
  have h4 := h.contraction fun a b c d p => ((d, b, p), a, p, c)
  have h5 := h.contraction fun a b c d p => ((c, b, p), a, d, p)
  (h1.add (((h2.const_mul ν).sub h3).sub h4)).sub h5

theorem Decays.channelProducts (h : Decays t) : IsKernel (channelProducts ν t) :=
  h.converges.channelProducts.decays_apply 0

theorem Converges.spinTrace (h : Converges T t) :
    Converges (fun m => spinTrace ν (T m)) (spinTrace ν t) :=
  (h.const_mul ν).sub (h.comp fun k : Triple => (k.1, k.2.2, k.2.1))

theorem Decays.spinTrace (h : Decays t) : Decays (spinTrace ν t) :=
  h.converges.spinTrace.decays_apply 0

/-- The integrand of `channelProducts`. -/
def productDensity (ν : ℝ) (t : Triple → ℝ) (a b c d p : Space) : ℝ :=
  t (p, a, b) * t (p, c, d) +
    (ν * (t (d, p, b) * t (a, p, c)) - t (d, p, b) * t (a, c, p) - t (d, b, p) * t (a, p, c)) -
    t (c, b, p) * t (a, d, p)

/-- The ladder and the rings of a cubic square make one integral over their shared momentum, and its
integrand decays in all the momenta at once. -/
theorem Decays.productDensity (h : Decays t) (ν : ℝ) :
    Decays (fun x : (Space × Triple) × Space =>
      productDensity ν t x.1.1 x.1.2.1 x.1.2.2.1 x.1.2.2.2 x.2) ∧
    ∀ a b c d, Jellium.channelProducts ν t a b c d = ∫ p, productDensity ν t a b c d p := by
  have key (L : Space → Space → Space → Space → Space → Triple × Triple) (hL := by substitution) :=
    (h.mul_prod h).comp
      (fun x : (Space × Triple) × Space => L x.1.1 x.1.2.1 x.1.2.2.1 x.1.2.2.2 x.2) hL
  --> key : ∀ (L : Space → Space → Space → Space → Space → Triple × Triple), autoParam (IsSubstitution fun x => L x.1.1 x.1.2.1 x.1.2.2.1 x.1.2.2.2 x.2) productDensity._auto_1_1 → Decays fun x => t (L x.1.1 x.1.2.1 x.1.2.2.1 x.1.2.2.2 x.2).1 * t (L x.1.1 x.1.2.1 x.1.2.2.1 x.1.2.2.2 x.2).2
  have h1 := key fun a b c d p => ((p, a, b), p, c, d)
  --> h1 : Decays fun x => t ((x.2, x.1.1, x.1.2.1), x.2, x.1.2.2.1, x.1.2.2.2).1 * t ((x.2, x.1.1, x.1.2.1), x.2, x.1.2.2.1, x.1.2.2.2).2
  have h2 := key fun a b c d p => ((d, p, b), a, p, c)
  --> h2 : Decays fun x => t ((x.1.2.2.2, x.2, x.1.2.1), x.1.1, x.2, x.1.2.2.1).1 * t ((x.1.2.2.2, x.2, x.1.2.1), x.1.1, x.2, x.1.2.2.1).2
  have h3 := key fun a b c d p => ((d, p, b), a, c, p)
  --> h3 : Decays fun x => t ((x.1.2.2.2, x.2, x.1.2.1), x.1.1, x.1.2.2.1, x.2).1 * t ((x.1.2.2.2, x.2, x.1.2.1), x.1.1, x.1.2.2.1, x.2).2
  have h4 := key fun a b c d p => ((d, b, p), a, p, c)
  --> h4 : Decays fun x => t ((x.1.2.2.2, x.1.2.1, x.2), x.1.1, x.2, x.1.2.2.1).1 * t ((x.1.2.2.2, x.1.2.1, x.2), x.1.1, x.2, x.1.2.2.1).2
  have h5 := key fun a b c d p => ((c, b, p), a, d, p)
  --> h5 : Decays fun x => t ((x.1.2.2.1, x.1.2.1, x.2), x.1.1, x.1.2.2.2, x.2).1 * t ((x.1.2.2.1, x.1.2.1, x.2), x.1.1, x.1.2.2.2, x.2).2
  refine ⟨(h1.add (((h2.const_mul ν).sub h3).sub h4)).sub h5, fun a b c d => ?_⟩
  --> a b c d : Space
  have I {f : (Space × Triple) × Space → ℝ} (hf : Decays f) := (hf.slice (a, b, c, d)).hasIntegral
  --> I : ∀ {f : (Space × Triple) × Space → ℝ}, Decays f → HasIntegral (fun y => f ((a, b, c, d), y)) (∫ (x : Space), f ((a, b, c, d), x))
  exact (((I h1).add ((((I h2).const_mul ν).sub (I h3)).sub (I h4))).sub (I h5)).eq.symm

/-- The operator `|a⟩⟨b|` between two wave functions of a pair has a decaying kernel. -/
theorem Decays.pairs {a b : Space × Space → ℝ} (ha : Decays a) (hb : Decays b) :
    IsKernel fun k₁ k₂ k₃ k₄ => a (k₁, k₂) * b (k₃, k₄) :=
  (ha.mul_prod hb).comp fun k : Triple => ((k.2.1 + k.2.2 - k.1, k.1), k.2.1, k.2.2)

/-- The kernel of `|φ⟩⟨Z|` decays even if `φ` depends only on the relative momentum, since `Z`
limits the total one. -/
theorem Decays.relative {φ : Space → ℝ} {Z : Space × Space → ℝ} (h : Decays φ) (hZ : Decays Z) :
    IsKernel fun a b c d => φ ((2⁻¹ : ℝ) • (a - b)) * Z (c, d) :=
  (h.mul_prod hZ).comp (fun k : Triple => ((2⁻¹ : ℝ) • (k.2.1 + k.2.2 - k.1 - k.1), k.2))
    ⟨fun _ _ _ => Prod.ext (by dsimp; module) rfl, fun ⟨b, k⟩ h => by
      --> ⊢ (b, k) = 0
      obtain ⟨h, rfl⟩ := Prod.mk_eq_zero.1 h
      --> h✝ : (2⁻¹ • ((b, 0).2.1 + (b, 0).2.2 - (b, 0).1 - (b, 0).1), (b, 0).2) = 0
      --> h : 2⁻¹ • ((b, 0).2.1 + (b, 0).2.2 - (b, 0).1 - (b, 0).1) = 0  ⊢ (b, 0) = 0
      simpa [sub_eq_add_neg, ← two_smul ℝ] using h⟩

theorem isKernel_swap {w} (h : IsKernel w) : IsKernel fun a b c d => w b a d c := by
  simpa [onShell, add_comm] using! h.comp fun k : Triple => (k.2.1 + k.2.2 - k.1, k.2.2, k.2.1)

theorem isKernel_comm {w} (h : IsKernel w) : IsKernel fun a b c d => w c d a b := by
  simpa [onShell] using! h.comp fun k : Triple => (k.2.2, k.2.1 + k.2.2 - k.1, k.1)

/-- The two-body part of `A† B`, for one-body operators `A` and `B`. The flag exchanges the incoming
electrons. -/
abbrev oneBodyProduct (exchange : Bool) (A B : Space × Space → ℝ) : TwoBody := fun a b c d =>
  A (cond exchange d c, a) * B (b, cond exchange c d)

theorem Converges.oneBodyProduct {A B : ℕ → Space × Space → ℝ} {a b : Space × Space → ℝ}
    (hA : Converges A a) (hB : Converges B b) (x : Bool) :
    Converges (fun m => onShell (oneBodyProduct x (A m) (B m))) (onShell (oneBodyProduct x a b)) :=
  (hA.mul_prod hB).comp
    (fun k : Triple => ((cond x k.2.2 k.2.1, k.2.1 + k.2.2 - k.1), k.1, cond x k.2.1 k.2.2))
    (by cases x <;> dsimp only [cond] <;> substitution)

theorem Decays.oneBodyProduct {A B} (hA : Decays A) (hB : Decays B) (x : Bool) :
    IsKernel (oneBodyProduct x A B) :=
  (hA.converges.oneBodyProduct hB.converges x).decays_apply 0

theorem Converges.mul {V : Type*} [NormedAddCommGroup V] [NormedSpace ℝ V] [FiniteDimensional ℝ V]
    [MeasurableSpace V] [BorelSpace V] {F G : ℕ → V → ℝ} {f g : V → ℝ} (hf : Converges F f)
    (hg : Converges G g) : Converges (fun m x => F m x * G m x) fun x => f x * g x :=
  (hf.mul_prod hg).comp fun x : V => (x, x)

end Jellium

end Jellium.Lower.Kernel.Products

section Jellium.Lower.Kernel.Cumulant

/-!
# The condition T2 for the cumulant

The *cumulant* is `Γ` less its Hartree-Fock value, which is that of the uncorrelated state with the
same occupations. It vanishes if every occupation is 0 or 1. The condition T2 makes this
quantitative, once we choose its shift `b` so as to cancel the mean field of the cubic operator.

## Main statement

* `Gas.cumulant_T2` bounds the cumulant of a kernel by three terms: an integral of `n (1 - n)`,
  which is small in a Fermi liquid, the kernel's squared Hilbert-Schmidt norm, and the cumulant of
  its square. This is how we pay for the terms that a sum of squares fails to cancel.
-/

open MeasureTheory Filter Topology
open scoped Shortcuts

namespace Jellium

variable {ν F : ℝ} (G : Gas ν F) {v w : TwoBody} {t : Triple → ℝ} {b d g : Space → ℝ}

/-- The mean of a kernel in the uncorrelated state with the occupations `n`: the direct term, less
the exchange. -/
noncomputable def uncorrelated (ν : ℝ) (n : Space → ℝ) (w : TwoBody) : ℝ :=
  ∫ k, ∫ k', n k * n k' * (ν * w k k' k k' - w k k' k' k)

namespace Gas

attribute [fun_prop] measurable_n

/-- The correlated part of the mean of a kernel. -/
noncomputable def cumulant (w : TwoBody) : ℝ := G.Γ w - uncorrelated ν G.n w

/-- The variance of the occupation of a momentum. -/
def variance (k : Space) : ℝ := G.n k * (1 - G.n k)

/-- Every bounded one-body observable `g` has a mean. -/
theorem occupy (h : IsMultiplier g) : HasIntegral (fun k => G.n k * g k) (∫ k, G.n k * g k) :=
  ⟨h.integrable G.hasIntegral_n.integrable, rfl⟩

theorem abs_n_le (k : Space) : |G.n k| ≤ 1 := (abs_of_nonneg (G.n_nonneg k)).trans_le (G.n_le_one k)

theorem isMultiplier_n : IsMultiplier G.n := ⟨G.measurable_n, 1, G.abs_n_le⟩

theorem spins_mem (G : Gas ν F) : 1 ≤ ν ∧ ν ≤ 2 := by grind [G.spins]

theorem variance_nonneg (k : Space) : 0 ≤ G.variance k :=
  mul_nonneg (G.n_nonneg k) (sub_nonneg.2 (G.n_le_one k))

theorem integrable_variance : Integrable G.variance :=
  (G.occupy (G.isMultiplier_n.map (1 - ·))).integrable

/-! ### The cumulant is continuous, linear and symmetric -/

theorem converges_uncorrelated {V : ℕ → TwoBody}
    (h : Converges (fun m => onShell (V m)) (onShell w)) :
    Converges (fun m (k : Space × Space) =>
        G.n k.1 * G.n k.2 * (ν * V m k.1 k.2 k.1 k.2 - V m k.1 k.2 k.2 k.1))
      fun k => G.n k.1 * G.n k.2 * (ν * w k.1 k.2 k.1 k.2 - w k.1 k.2 k.2 k.1) := by
  have key := ((h.comp fun k : Space × Space => (k.2, k.1, k.2)).const_mul ν).sub
    (h.comp fun k : Space × Space => (k.2, k.2, k.1))
  --> key : Converges (fun m x => ν * onShell (V m) (x.2, x.1, x.2) - onShell (V m) (x.2, x.2, x.1)) fun x => ν * onShell w (x.2, x.1, x.2) - onShell w (x.2, x.2, x.1)
  simpa [onShell, mul_assoc] using (key.bdd_mul (G.abs_n_le ·.2)).bdd_mul (G.abs_n_le ·.1)

theorem integrable_uncorrelated (h : IsKernel w) :
    Integrable (fun k : Space × Space =>
      G.n k.1 * G.n k.2 * (ν * w k.1 k.2 k.1 k.2 - w k.1 k.2 k.2 k.1)) (volume.prod volume) :=
  ((G.converges_uncorrelated h.converges).decays_apply 0).integrable_prod _

theorem tendsto_cumulant {V : ℕ → TwoBody} (h : Converges (fun m => onShell (V m)) (onShell w)) :
    Tendsto (fun m => G.cumulant (V m)) atTop (𝓝 (G.cumulant w)) :=
  (G.Γ.tendsto h).sub ((G.converges_uncorrelated h).integral.tendsto_integral volume)

theorem cumulant_congr (h : ∀ a b c d, a + b = c + d → v a b c d = w a b c d) :
    G.cumulant v = G.cumulant w := by
  simp only [cumulant, G.Γ.congr h, uncorrelated, h _ _ _ _ rfl, h _ _ _ _ (add_comm ..)]

theorem cumulant_const_mul (r : ℝ) (w : TwoBody) :
    G.cumulant (fun a b c d => r * w a b c d) = r * G.cumulant w := by
  simp only [cumulant, G.Γ.const_mul, uncorrelated, mul_left_comm _ r, ← mul_sub,
    integral_const_mul]

theorem cumulant_add (hv : IsKernel v) (hw : IsKernel w) :
    G.cumulant (fun a b c d => v a b c d + w a b c d) = G.cumulant v + G.cumulant w := by
  simp only [cumulant, G.Γ.add hv hw, ← add_sub_add_comm]
  --> ⊢ (↑G.Γ v + ↑G.Γ w - uncorrelated ν G.n …) = ↑G.Γ v + ↑G.Γ w - (uncorrelated ν G.n v + uncorrelated ν G.n w)
  refine congrArg _ (.trans ?_
    (integral_integral_add (G.integrable_uncorrelated hv) (G.integrable_uncorrelated hw)))
  --> ⊢ (uncorrelated ν G.n …) = ∫ (x : Space) (y : Space), G.n (x, y).1 * G.n (x, y).2 * (ν * v (x, y).1 (x, y).2 (x, y).1 (x, y).2 - v (x, y).1 (x, y).2 (x, y).2 (x, y).1) + G.n (x, y).1 * G.n (x, y).2 * (ν * w (x, y).1 (x, y).2 (x, y).1 (x, y).2 - w (x, y).1 (x, y).2 (x, y).2 (x, y).1)
  simp only [uncorrelated, mul_add, add_sub_add_comm]

/-- The cumulant is symmetric in its two particles. -/
theorem cumulant_swap (h : IsKernel w) : G.cumulant (fun a b c d => w b a d c) = G.cumulant w := by
  refine congrArg₂ (· - ·) (G.Γ_swap h)
    (.trans ?_ (integral_integral_swap (G.integrable_uncorrelated h)).symm)
  --> ⊢ (uncorrelated ν G.n fun a b c d => w b a d c) = ∫ (y : Space) (x : Space), G.n x * G.n y * (ν * w x y x y - w x y y x)
  simp only [uncorrelated, mul_comm (G.n _) (G.n _)]

/-- The cumulant is Hermitian. -/
theorem cumulant_comm (h : IsKernel w) : G.cumulant (fun a b c d => w c d a b) = G.cumulant w := by
  have hx := (((h.comp fun k : Space × Space => (k.2, k.2, k.1)).bdd_mul (G.abs_n_le ·.2)).bdd_mul
    (G.abs_n_le ·.1)).integrable_prod volume
  --> hx : Integrable (fun x => G.n x.1 * (G.n x.2 * onShell w (x.2, x.2, x.1))) (volume.prod volume)
  have key := integral_integral_add (G.integrable_uncorrelated h) (hx.sub' hx.swap)
  rw [integral_integral_sub hx hx.swap, sub_eq_zero.2 (by exact integral_integral_swap hx),
    add_zero] at key
  refine congrArg₂ (· - ·) (G.Γ_comm h) (.trans ?_ key)
  --> ⊢ (uncorrelated ν G.n fun a b c d => w c d a b) = ∫ (x : Space) (y : Space), G.n (x, y).1 * G.n (x, y).2 * (ν * w (x, y).1 (x, y).2 (x, y).1 (x, y).2 - w (x, y).1 (x, y).2 (x, y).2 (x, y).1) + (G.n (x, y).1 * (G.n (x, y).2 * onShell w ((x, y).2, (x, y).2, (x, y).1)) - ((fun x => G.n x.1 * (G.n x.2 * onShell w (x.2, x.2, x.1))) ∘ Prod.swap) (x, y))
  simp only [uncorrelated, onShell, Function.comp, Prod.swap, add_sub_cancel_left]
  --> ⊢ ∫ (k : Space) (k' : Space), G.n k * G.n k' * (ν * w k k' k k' - w k' k k k') = ∫ (x : Space) (y : Space), G.n x * G.n y * (ν * w x y x y - w x y y x) + (G.n x * (G.n y * w x y y x) - G.n y * (G.n x * w y x x y))
  congr! 4
  --> x✝¹ x✝ : Space
  --> ⊢ G.n x✝¹ * G.n x✝ * (ν * w x✝¹ x✝ x✝¹ x✝ - w x✝ x✝¹ x✝¹ x✝) = G.n x✝¹ * G.n x✝ * (ν * w x✝¹ x✝ x✝¹ x✝ - w x✝¹ x✝ x✝ x✝¹) + (G.n x✝¹ * (G.n x✝ * w x✝¹ x✝ x✝ x✝¹) - G.n x✝ * (G.n x✝¹ * w x✝ x✝¹ x✝¹ x✝))
  ring

/-! ### Taking the uncorrelated terms out of T2 -/

/-- A form of T2 whose quadratic terms are those for two spins, whatever `ν` is, so that later
estimates need just one case. For `ν = 1` we add the condition G, with the shift `g`. For `ν = 2`
the term with `g` vanishes. -/
theorem T2_two (ht : Decays t) (hd : IsMultiplier d) (hb : Decays b) (hg : Decays g) :
    0 ≤ (∫ k, b k ^ 2) + 2 * (∫ k, G.n k * (d k * b k)) + (∫ k, G.n k * d k ^ 2) +
      2 * (∫ k, G.n k * ∫ p, b p * spinTrace ν t (k, p, k)) +
      ν * (2 - ν) * ((∫ k, g k ^ 2) - 2 * ∫ k, G.n k * ∫ p, g p * t (k, p, k)) +
      (∫ k, G.n k * ∫ p, ∫ q, t (k, p, q) * spinTrace 2 t (k, p, q)) +
      2 * G.Γ (fun k₁ k₂ k₃ k₄ => d k₁ * t (k₂, k₃, k₄)) + G.Γ (channelProducts 2 t) := by
  have key := G.T2 ht hd hb
  --> key : 0 ≤ ((((((∫ (k : Space), b k ^ 2) + 2 * ∫ (k : Space), G.n k * (d k * b k)) + ∫ (k : Space), G.n k * d k ^ 2) + 2 * ∫ (k : Space), G.n k * ∫ (p : Space), b p * spinTrace ν t (k, p, k)) + ∫ (k : Space), G.n k * ∫ (p : Space) (q : Space), t (k, p, q) * spinTrace ν t (k, p, q)) + 2 * ↑G.Γ fun k₁ k₂ k₃ k₄ => d k₁ * t (k₂, k₃, k₄)) + ↑G.Γ (channelProducts ν t)
  obtain rfl | rfl := G.spins.symm
  --> G : Gas 2 F
  --> key : 0 ≤ (((… + 2 * ∫ (k : Space), G.n k * ∫ (p : Space), b p * spinTrace 2 t (k, p, k)) + ∫ (k : Space), G.n k * ∫ (p : Space) (q : Space), t (k, p, q) * spinTrace 2 t (k, p, q)) + …) + ↑G.Γ (channelProducts 2 t)
  --> ⊢ 0 ≤ (((… + 2 * ∫ (k : Space), G.n k * ∫ (p : Space), b p * spinTrace 2 t (k, p, k)) + 2 * (2 - 2) * … + …) + …) + ↑G.Γ (channelProducts 2 t)
  · linarith
  -- The second spin would add one closed loop, which is the square of a wave of charge.
  --> G : Gas 1 F
  --> key : 0 ≤ (((… + 2 * ∫ (k : Space), G.n k * ∫ (p : Space), b p * spinTrace 1 t (k, p, k)) + ∫ (k : Space), G.n k * ∫ (p : Space) (q : Space), t (k, p, q) * spinTrace 1 t (k, p, q)) + …) + ↑G.Γ (channelProducts 1 t)
  --> ⊢ 0 ≤ (((… + 2 * ∫ (k : Space), G.n k * ∫ (p : Space), b p * spinTrace 1 t (k, p, k)) + 1 * (2 - 1) * … + …) + …) + ↑G.Γ (channelProducts 2 t)
  have sum {f : Triple → ℝ} (h : Decays f) := (h.bdd_mul (G.abs_n_le ·.1)).iterated
  --> sum : ∀ {f : Triple → ℝ}, Decays f → HasIntegral (fun x => G.n x.1 * f x) (∫ (a : Space) (b : Space) (c : Space), G.n (a, b, c).1 * f (a, b, c))
  have one := (sum (ht.mul (ht.spinTrace (ν := 2)))).eq.symm.trans
    (((sum (ht.mul (ht.spinTrace (ν := 1)))).add (sum ht.sq)).congr (by grind [spinTrace]) rfl).eq
  --> one : ∫ (a : Space) (b : Space) (c : Space), G.n (a, b, c).1 * (t (a, b, c) * spinTrace 2 t (a, b, c)) = (∫ (a : Space) (b : Space) (c : Space), G.n (a, b, c).1 * (t (a, b, c) * spinTrace 1 t (a, b, c))) + ∫ (a : Space) (b : Space) (c : Space), G.n (a, b, c).1 * t (a, b, c) ^ 2
  simp only [integral_const_mul] at one
  --> one : ∫ (a : Space), G.n a * ∫ (a_1 : Space) (a_2 : Space), t (a, a_1, a_2) * spinTrace 2 t (a, a_1, a_2) = (∫ (a : Space), G.n a * ∫ (a_1 : Space) (a_2 : Space), t (a, a_1, a_2) * spinTrace 1 t (a, a_1, a_2)) + ∫ (a : Space), G.n a * ∫ (a_1 : Space) (a_2 : Space), t (a, a_1, a_2) ^ 2
  rw [one, (G.Γ.congr (v := channelProducts 2 t) fun a b c d _ => ?_).trans
    (G.Γ.add (ht.channelProducts (ν := 1))
      ((ht.converges.contraction fun a b c d p => ((a, p, c), d, p, b)).decays_apply 0))]
  --> ⊢ 0 ≤ (… + ((∫ (a : Space), G.n a * ∫ (a_1 : Space) (a_2 : Space), t (a, a_1, a_2) * spinTrace 1 t (a, a_1, a_2)) + ∫ (a : Space), G.n a * ∫ (a_1 : Space) (a_2 : Space), t (a, a_1, a_2) ^ 2) + …) + (↑G.Γ (channelProducts 1 t) + ↑G.Γ fun a b c d => ∫ (p : Space), t ((a, p, c), d, p, b).1 * t ((a, p, c), d, p, b).2)
  · linarith [G.chargeG (ht.comp fun k : Triple => (k.2.2, k.1, k.2.1)) hg]
  --> hd : IsMultiplier d✝;  hb : Decays b✝
  --> key : 0 ≤ ((((((∫ (k : Space), b✝ k ^ 2) + 2 * ∫ (k : Space), G.n k * (d✝ k * b✝ k)) + ∫ (k : Space), G.n k * d✝ k ^ 2) + 2 * ∫ (k : Space), G.n k * ∫ (p : Space), b✝ p * spinTrace 1 t (k, p, k)) + …) + 2 * ↑G.Γ fun k₁ k₂ k₃ k₄ => d✝ k₁ * t (k₂, k₃, k₄)) + ↑G.Γ (channelProducts 1 t)
  --> a b c d : Space;  x✝ : a + b = c + d
  --> ⊢ channelProducts 2 t a b c d = channelProducts 1 t a b c d + ∫ (p : Space), t ((a, p, c), d, p, b).1 * t ((a, p, c), d, p, b).2
  · simp only [channelProducts, mul_comm (t (d, _, b))]
    ring

/-- In an uncorrelated state, the quadratic terms of T2 are squares of mean fields, plus the squared
norm of `t` with the Pauli factors of a collision. We bound those factors by 1. -/
theorem uncorrelated_channelProducts_le (ht : Decays t) :
    (∫ k, G.n k * ∫ p, ∫ q, t (k, p, q) * spinTrace 2 t (k, p, q)) +
        uncorrelated ν G.n (channelProducts 2 t) ≤
      (∫ p, (∫ k, G.n k * spinTrace ν t (k, p, k)) ^ 2) +
        ν * (2 - ν) * (∫ p, (∫ k, G.n k * t (k, p, k)) ^ 2) + ∫ k, t k * spinTrace 2 t k := by
  -- Write every term as an integral over three momenta.
  obtain ⟨density, eq⟩ := ht.productDensity 2
  --> density : Decays fun x => productDensity 2 t x.1.1 x.1.2.1 x.1.2.2.1 x.1.2.2.2 x.2
  --> eq : ∀ (a b c d : Space), channelProducts 2 t a b c d = ∫ (p : Space), productDensity 2 t a b c d p
  have square := ht.mul (ht.spinTrace (ν := 2))
  --> square : Decays fun x => t x * spinTrace 2 t x
  have pairs :=
    ((((density.comp fun k : Triple => ((k.1, k.2.1, k.1, k.2.1), k.2.2)).const_mul ν).sub
      (density.comp fun k : Triple => ((k.1, k.2.1, k.2.1, k.1), k.2.2))).bdd_mul
      (G.abs_n_le ·.2.1)).bdd_mul (G.abs_n_le ·.1)
  have field {t : Triple → ℝ} (h : Decays t) :=
    have h := h.bdd_mul (G.abs_n_le ·.1)
    ((h.mul_prod h).comp fun k : Triple => ((k.2.1, k.1, k.2.1), k.2.2, k.1, k.2.2)).iterated
  -- The collisions that the Pauli factors forbid have a nonnegative weight.
  have rest (a b c) : 0 ≤
      (G.n a * (1 - (1 - G.n b) * (1 - G.n c)) + (1 - G.n a) * (1 - G.n b * G.n c)) *
          ((ν - 1) * t (a, b, c) ^ 2 + (t (a, b, c) - t (a, c, b)) ^ 2 / 2) +
        (2 - ν) * (1 - G.n a * (1 - G.n c)) * t (a, b, c) ^ 2 := by
    have empty (k) : 0 ≤ 1 - G.n k ∧ 1 - G.n k ≤ 1 := by simp [G.n_nonneg, G.n_le_one]
    have both {x y : ℝ} (hx : x ≤ 1) (hy : 0 ≤ y ∧ y ≤ 1) :=
      sub_nonneg.2 ((mul_le_of_le_one_left hy.1 hx).trans hy.2)
    --> both : ∀ {x y : ℝ}, x ≤ 1 → 0 ≤ y ∧ y ≤ 1 → 0 ≤ 1 - x * y
    obtain ⟨_, _⟩ := G.spins_mem.imp sub_nonneg.2 sub_nonneg.2
    --> left✝ : 0 ≤ ν - 1;  right✝ : 0 ≤ 2 - ν
    positivity [G.n_nonneg a, (empty a).1, both (empty b).2 (empty c),
      both (G.n_le_one a) (empty c), both (G.n_le_one b) ⟨G.n_nonneg c, G.n_le_one c⟩]
  -- They make up the difference of the two sides, once we sum it over the six orders of the
  -- momenta.
  have h := (((field (ht.spinTrace (ν := ν))).add ((field ht).const_mul (ν * (2 - ν)))).add
    square.hasIntegral).sub
    ((square.bdd_mul (G.abs_n_le ·.1)).iterated.add pairs.iterated)
  have h := h.add (h.comp fun k => (k.1, k.2.2, k.2.1))
  have key := ((h.add (h.comp fun k => (k.2.1, k.1, k.2.2))).add
    (h.comp fun k => (k.2.2, k.2.1, k.1))).nonneg fun (a, b, c) => by
      --> x✝ : Triple;  a b c : Space  ⊢ (long)
      simp only [spinTrace, productDensity]
      have both (a b c) := add_nonneg (rest a b c) (rest a c b)
      exact (add_nonneg (both a b c) (add_nonneg (both b a c) (both c a b))).trans_eq (by grobner)
  have int (a b c d) : Integrable (productDensity 2 t a b c d) :=
    (density.slice (a, b, c, d)).integrable
  simp only [integral_const_mul, integral_mul_const,
    integral_sub ((int _ _ _ _).const_mul ν) (int _ _ _ _)] at key
  simp only [uncorrelated, eq, mul_assoc, integral_const_mul, sq]
  --> ⊢ … + ∫ (k : Space), G.n k * ∫ (a : Space), G.n a * ((ν * ∫ (p : Space), productDensity 2 t k a k a p) - ∫ (p : Space), productDensity 2 t k a a k p) ≤ (∫ (p : Space), … * ∫ (k : Space), G.n k * spinTrace ν t (k, p, k)) + ν * ((2 - ν) * ∫ (p : Space), … * ∫ (k : Space), G.n k * t (k, p, k)) + …
  linear_combination key / 6

/-- **The condition T2 for the cumulant.** For a constant `d` and the kernels `±t`, it says that
`2 d |Λ t| ≤ d² ∫ n (1 - n) + ‖t‖² + Λ (t ∗ t)`. Here `Λ` is the cumulant, `t ∗ t` stands for
`channelProducts`, and the norm includes the sum over spins. -/
theorem cumulant_T2 (ht : Decays t) (hd : IsMultiplier d) :
    0 ≤ (∫ k, d k ^ 2 * G.variance k) + (∫ k, t k * spinTrace 2 t k) +
      2 * G.cumulant (fun k₁ k₂ k₃ k₄ => d k₁ * t (k₂, k₃, k₄)) +
      G.cumulant (channelProducts 2 t) := by
  have field {t : Triple → ℝ} (h : Decays t) :=
    (h.bdd_mul (G.abs_n_le ·.1)).comp fun k : Space × Space => (k.2, k.1, k.2)
  --> field : ∀ {t : Triple → ℝ}, Decays t → Decays fun x => G.n (x.2, x.1, x.2).1 * t (x.2, x.1, x.2)
  have swap {b : Space → ℝ} {t : Triple → ℝ} (hb : IsMultiplier b) (h : Decays t) : HasIntegral
      (fun p => b p * ∫ k, G.n k * t (k, p, k)) (∫ k, G.n k * ∫ p, b p * t (k, p, k)) := by
    simpa only [← integral_const_mul, mul_left_comm] using
      ((hb.comp Prod.fst).mul (field h)).swap.hasIntegral_swap
  have hσ := (field (ht.spinTrace (ν := ν))).integral
  --> hσ : Decays fun x => ∫ (p : Space), G.n ((x, p).2, (x, p).1, (x, p).2).1 * spinTrace ν t ((x, p).2, (x, p).1, (x, p).2)
  have hm := (field ht).integral
  --> hm : Decays fun x => ∫ (p : Space), G.n ((x, p).2, (x, p).1, (x, p).2).1 * t ((x, p).2, (x, p).1, (x, p).2)
  have hx := G.isMultiplier_n.mul' hd
  --> hx : IsMultiplier fun x => G.n x * d x
  have square := G.occupy (hd.mul' hx)
  --> square : HasIntegral (fun k => G.n k * (d k * (G.n k * d k))) (∫ (k : Space), G.n k * (d k * (G.n k * d k)))
  rw [(((G.occupy (hd.map (· ^ 2))).sub square).congr (g := fun k => d k ^ 2 * G.variance k)
    (fun _ => by rw [variance]; ring) rfl).eq]
  -- The best shift is `-(n d + mean field)`. As `n d` need not decay, cut it off at a radius `R`.
  --> ⊢ 0 ≤ ((((∫ (k : Space), G.n k * d k ^ 2) - ∫ (k : Space), G.n k * (d k * (G.n k * d k))) + …) + …) + G.cumulant (channelProducts 2 t)
  refine ge_of_tendsto'
    (((aecover_closedBall (x := 0) tendsto_id).integral_tendsto_of_countably_generated
        square.integrable).const_sub _
      |>.add_const _ |>.add_const _ |>.add_const _) fun R => ?_
  --> R : ℝ
  --> ⊢ 0 ≤ ((((∫ (k : Space), G.n k * d k ^ 2) - ∫ (x : Space) in Metric.closedBall 0 (id R), G.n x * (d x * (G.n x * d x))) + …) + …) + G.cumulant (channelProducts 2 t)
  have hb := ((hx.cutoff R).add hσ).const_mul (-1)
  -- With that shift, the one-body terms form a complete square.
  --> hb : Decays fun x => -1 * ((if ‖x‖ ≤ R then G.n x * d x else 0) + ∫ (p : Space), G.n ((x, p).2, (x, p).1, (x, p).2).1 * spinTrace ν t ((x, p).2, (x, p).1, (x, p).2))
  have complete := (((hb.sq.hasIntegral.add hσ.sq.hasIntegral).add
    ((((G.occupy (hd.mul hb).isMultiplier).add (swap hb.isMultiplier (ht.spinTrace (ν := ν)))).add
      (hx.mul hσ).hasIntegral).const_mul 2)).add
    ⟨square.integrable.indicator measurableSet_closedBall,
      integral_indicator (s := Metric.closedBall 0 (id R)) measurableSet_closedBall⟩).le
    Decays.zero.hasIntegral fun k => by
      --> k : Space  ⊢ (long)
      simp only [Set.indicator, mem_closedBall_zero_iff, id]
      split_ifs <;> linarith
  -- What they leave cancels the uncorrelated mean of the linear term.
  have linear : uncorrelated ν G.n (fun k₁ k₂ k₃ k₄ => d k₁ * t (k₂, k₃, k₄)) =
      ∫ p, G.n p * d p * ∫ k, G.n k * spinTrace ν t (k, p, k) := by
    simp only [uncorrelated, ← integral_const_mul, spinTrace]
    --> ⊢ ∫ (k : Space) (k' : Space), G.n k * G.n k' * (ν * (d k * t (k', k, k')) - d k * t (k', k', k)) = ∫ (p : Space) (a : Space), G.n p * d p * (G.n a * (ν * t (a, p, a) - t (a, a, p)))
    congr! 4
    --> x✝¹ x✝ : Space
    --> ⊢ G.n x✝¹ * G.n x✝ * (ν * (d x✝¹ * t (x✝, x✝¹, x✝)) - d x✝¹ * t (x✝, x✝, x✝¹)) = G.n x✝¹ * d x✝¹ * (G.n x✝ * (ν * t (x✝, x✝¹, x✝) - t (x✝, x✝, x✝¹)))
    ring
  have key := G.T2_two ht hd hb hm
  simp only [← (swap hm.isMultiplier ht).eq, ← sq, cumulant, integral_zero] at key complete ⊢
  --> ⊢ 0 ≤ … + 2 * ((↑G.Γ …) - uncorrelated ν G.n fun k₁ k₂ k₃ k₄ => d k₁ * t (k₂, k₃, k₄)) + (↑G.Γ (channelProducts 2 t) - uncorrelated ν G.n (channelProducts 2 t))
  linarith [G.uncorrelated_channelProducts_le ht]

end Gas

end Jellium

end Jellium.Lower.Kernel.Cumulant

section Jellium.Lower.Kernel.Exchange

/-!
# Exchanging the momenta of a kernel

The cumulant is unchanged if we exchange the two electrons, or their initial and final momenta.

So two kernels have the same cumulant if their sums over those exchanges agree, which is a pointwise
identity.
-/

namespace Jellium

variable {w : TwoBody}

/-- The sum of a kernel's four images under the exchange of the two electrons, and of the incoming
with the outgoing pair. -/
def exchangeSum {α : Type*} [Add α] (w : Space → Space → Space → Space → α) (a b c d : Space) : α :=
  w a b c d + w b a d c + (w c d a b + w d c b a)

theorem isKernel_exchangeSum (h : IsKernel w) : IsKernel (exchangeSum w) :=
  (h.add (isKernel_swap h)).add ((isKernel_comm h).add (isKernel_swap (isKernel_comm h)))

theorem Gas.cumulant_exchangeSum {ν F : ℝ} (G : Gas ν F) (h : IsKernel w) :
    G.cumulant (exchangeSum w) = 4 * G.cumulant w := by
  have h' := isKernel_comm h
  --> h' : IsKernel fun a b c d => w c d a b
  unfold exchangeSum
  --> ⊢ (G.cumulant fun a b c d => w a b c d + w b a d c + (w c d a b + w d c b a)) = 4 * G.cumulant w
  rw [G.cumulant_add (h.add (isKernel_swap h)) (h'.add (isKernel_swap h')),
    G.cumulant_add h (isKernel_swap h), G.cumulant_add h' (isKernel_swap h'), G.cumulant_swap h,
    G.cumulant_swap h', G.cumulant_comm h]
  --> ⊢ G.cumulant w + G.cumulant w + (G.cumulant w + G.cumulant w) = 4 * G.cumulant w
  ring

end Jellium

end Jellium.Lower.Kernel.Exchange

section Jellium.Lower.Mixture.Observables

/-!
# Positive observables in momentum space

An *observable* is a constant, plus real kernels of one and two bodies. It is *positive* if its mean
is nonnegative in every state of finitely many fermions. Here we write the conditions P, G and T2 as
positive observables, and show that they depend continuously on their orbitals and vertices.

Their kernels are test functions of all the momenta, so they act only near the origin of space, and
don't conserve momentum. A homogeneous gas will see only their values where it is conserved.
-/

open Filter MeasureTheory
open scoped Shortcuts Topology

noncomputable section

namespace Jellium

variable {ι : Type} {c : Prop}

theorem Decays.memLp {V : Type} [MeasureSpace V] [NormedAddCommGroup V] [OpensMeasurableSpace V]
    [(volume : Measure V).HasTemperateGrowth] {f : V → ℝ} (h : Decays f) :
    MemLp (fun x => (f x : ℂ)) 2 :=
  ((memLp_two_iff_integrable_sq h.measurable.aestronglyMeasurable).2 h.sq.integrable).ofReal

theorem Converges.diagonal {H : ℕ → Space → Space → ℝ} {h : Space → Space → ℝ}
    (limit : Converges (fun m => ↿(H m)) ↿h) : Converges (fun m k => H m k k) fun k => h k k :=
  limit.comp fun k : Space => (k, k)

theorem Converges.onShell {W : ℕ → TwoBody} {w : TwoBody} (limit : Converges (fun m => ↿(W m)) ↿w) :
    Converges (fun m => onShell (W m)) (onShell w) :=
  limit.comp fun k : Triple => (k.2.1 + k.2.2 - k.1, k)

/-! ### The diagrams depend continuously on their factors -/

namespace Fermions

section Diagrams

variable {F : ℕ → Space → ℝ} {f : Space → ℝ} {T T' : ℕ → Triple → ℝ} {t t' : Triple → ℝ}

theorem approaches_dyad (hf : Approaches c F f) : Approaches c (fun m => ↿(dyad (F m))) ↿(dyad f) :=
  hf.mul_prod hf

variable (ht : Approaches c T t)
include ht

theorem approaches_exchanged : Approaches c (fun m => exchanged (T m)) (exchanged t) :=
  ht.comp fun ((x, y, z) : Triple) => (x, z, y)

theorem approaches_meanField (hf : Approaches c F f) :
    Approaches c (fun m => ↿(meanField (F m) (T m))) ↿(meanField f t) :=
  ((hf.mul_prod ht).comp fun (((a, c), p) : (Space × Space) × Space) => (p, a, p, c)).integral

theorem approaches_collision (ht' : Approaches c T' t') :
    Approaches c (fun m => ↿(collision (T m) (T' m))) ↿(collision t t') :=
  ((ht.mul_prod ht').comp fun ((((a, c), p), q) : ((Space × Space) × Space) × Space) =>
    ((a, p, q), c, p, q)).integral.integral

theorem approaches_ladder : Approaches c (fun m => ↿(ladder (T m))) ↿(ladder t) :=
  ((ht.mul_prod ht).comp
    fun (((a, b, c, d), p) : (Space × Triple) × Space) => ((p, a, b), p, c, d)).integral

theorem approaches_ring (ht' : Approaches c T' t') :
    Approaches c (fun m => ↿(ring (T m) (T' m))) ↿(ring t t') :=
  ((ht'.mul_prod ht).comp
    fun (((a, b, c, d), p) : (Space × Triple) × Space) => ((d, p, b), a, p, c)).integral

theorem approaches_crossed : Approaches c (fun m => ↿(crossed (T m))) ↿(crossed t) :=
  ((ht.mul_prod ht).comp
    fun (((a, b, c, d), p) : (Space × Triple) × Space) => ((c, b, p), a, d, p)).integral

end Diagrams

variable [Fintype ι] {F : ℕ → ι → Space → ℝ} {f : ι → Space → ℝ} {T : ℕ → ι → ι → Triple → ℝ}
  {t : ι → ι → Triple → ℝ} (ht : ∀ σ τ, Approaches c (T · σ τ) (t σ τ))
include ht

theorem approaches_meanFields (hf : ∀ σ, Approaches c (F · σ) (f σ)) (σ : ι) :
    Approaches c (fun m => ↿(meanFields (F m) (T m) σ)) ↿(meanFields f t σ) :=
  .sub (.sum fun ρ => approaches_meanField (ht ρ σ) (hf ρ))
    (approaches_meanField (approaches_exchanged (ht σ σ)) (hf σ))

theorem approaches_collisions (σ : ι) :
    Approaches c (fun m => ↿(collisions (T m) σ)) ↿(collisions t σ) :=
  .sub (.sum fun ρ => approaches_collision (ht ρ σ) (ht ρ σ))
    (approaches_collision (ht σ σ) (approaches_exchanged (ht σ σ)))

theorem approaches_products (σ τ : ι) :
    Approaches c (fun m => ↿(products (T m) σ τ)) ↿(products t σ τ) :=
  ((approaches_ladder (ht σ τ)).add <| (Approaches.sum fun ρ => approaches_ring (ht ρ σ) (ht ρ τ))
    |>.sub (approaches_ring (approaches_exchanged (ht σ σ)) (ht σ τ))
    |>.sub (approaches_ring (ht τ σ) (approaches_exchanged (ht τ τ)))).sub
    (approaches_crossed (ht τ σ))

end Fermions

/-! ### Observables -/

/-- A real operator with at most two bodies, for fermions whose species are in `ι`. -/
structure Observable (ι : Type) where
  /-- The constant term. -/
  const : ℝ
  /-- The one-body kernel of each species. -/
  one : ι → Space → Space → ℝ
  /-- The two-body kernel of each pair of species. -/
  two : ι → ι → TwoBody

namespace Observable

open Fermions

/-- The kernels are test functions, and the mean is nonnegative in every finite system. -/
structure IsPositive (O : Observable ι) : Prop where
  one σ : IsTest ↿(O.one σ)
  two σ τ : IsTest ↿(O.two σ τ)
  nonneg (F : Fermions ι Space) :
    0 ≤ F.normSq * O.const + F.γ (O.one · · ·) + F.Γ (O.two · · · · · ·)

/-- The two-body part is *stable*, in Ruelle's sense: a one-body operator bounds it from below, with
no constant. So empty space can't have a negative mean. -/
def IsStable (O : Observable ι) : Prop := ∃ h, IsPositive ⟨0, h, O.two⟩

theorem IsPositive.of_const {O : Observable ι} (h : O.IsPositive) (zero : O.const = 0) :
    IsPositive ⟨0, O.one, O.two⟩ := zero ▸ h

/-- Each part of the observables `A m` approaches that of `O`. If `c` holds, their kernels are also
continuous. -/
structure Tends (c : Prop) (A : ℕ → Observable ι) (O : Observable ι) : Prop where
  const : Tendsto (A · |>.const) atTop (𝓝 O.const)
  one σ : Approaches c (fun m => ↿((A m).one σ)) ↿(O.one σ)
  two σ τ : Approaches c (fun m => ↿((A m).two σ τ)) ↿(O.two σ τ)

/-- The lemmas about convergence also show that an observable consists of test functions. -/
theorem Tends.isPositive {O : Observable ι} (h : Tends True (fun _ => O) O)
    (nonneg : ∀ F : Fermions ι Space,
      0 ≤ F.normSq * O.const + F.γ (O.one · · ·) + F.Γ (O.two · · · · · ·)) : O.IsPositive :=
  ⟨fun σ => (h.one σ).isTest 0, fun σ τ => (h.two σ τ).isTest 0, nonneg⟩

/-- The observable of the condition G. -/
def G (f : Space → ℝ) (t : ι → Triple → ℝ) : Observable ι where
  const := ∫ p, f p * f p
  one σ a c := 2 * meanField f (t σ) a c + collision (t σ) (t σ) a c
  two σ τ := ring (t σ) (t τ)

theorem tends_G {F : ℕ → Space → ℝ} {f} {T : ℕ → ι → Triple → ℝ} {t} (hf : Approaches c F f)
    (ht : ∀ σ, Approaches c (T · σ) (t σ)) : Tends c (fun m => G (F m) (T m)) (G f t) where
  const := (hf.mul hf.1).tendsto_integral volume
  one σ := ((approaches_meanField (ht σ) hf).const_mul 2).add (approaches_collision (ht σ) (ht σ))
  two σ τ := approaches_ring (ht σ) (ht τ)

theorem isPositive_G {f} {t : ι → Triple → ℝ} (hf : IsTest f) (ht : ∀ σ, IsTest (t σ)) :
    (G f t).IsPositive :=
  (tends_G hf.approaches (ht · |>.approaches)).isPositive fun F => by
    --> ⊢ 0 ≤ (F.normSq * (G f t).const + F.γ fun x1 x2 x3 => ↑((G f t).one x1 x2 x3)) + F.Γ fun x1 x2 x3 x4 x5 x6 => ↑((G f t).two x1 x2 x3 x4 x5 x6)
    simpa +unfoldPartialApp [G, meanField, collision, ring, ← integral_complex_ofReal, sq] using
      F.G hf.memLp (ht · |>.memLp)

variable {T : ℕ → ι → ι → Triple → ℝ} {t : ι → ι → Triple → ℝ}

/-- The observable of the condition P. -/
def P (t : ι → ι → Triple → ℝ) : Observable ι := ⟨0, 0, fun σ τ => ladder (t σ τ)⟩

theorem tends_P (ht : ∀ σ τ, Approaches c (T · σ τ) (t σ τ)) : Tends c (fun m => P (T m)) (P t) :=
  ⟨tendsto_const_nhds, fun _ => IsTest.zero.approaches, fun σ τ => approaches_ladder (ht σ τ)⟩

theorem isPositive_P (ht : ∀ σ τ, IsTest (t σ τ)) : (P t).IsPositive :=
  (tends_P (ht · · |>.approaches)).isPositive fun F => by
    --> ⊢ 0 ≤ (F.normSq * (P t).const + F.γ fun x1 x2 x3 => ↑((P t).one x1 x2 x3)) + F.Γ fun x1 x2 x3 x4 x5 x6 => ↑((P t).two x1 x2 x3 x4 x5 x6)
    simpa +unfoldPartialApp [P, γ, mean₁, integrand₁, ladder, Fermions.ladder,
      ← integral_complex_ofReal] using F.P (ht · · |>.memLp)

variable [Fintype ι]

/-- The observable of the condition G with a flip. -/
def flipG (t : ι → ι → Triple → ℝ) : Observable ι where
  const := 0
  one σ a c := ∑ τ, collision (t σ τ) (t σ τ) a c
  two σ τ a b c d := -1 * crossed (t σ τ) a b c d

theorem tends_flipG (ht : ∀ σ τ, Approaches c (T · σ τ) (t σ τ)) :
    Tends c (fun m => flipG (T m)) (flipG t) :=
  ⟨tendsto_const_nhds, fun σ => .sum fun τ => approaches_collision (ht σ τ) (ht σ τ),
    fun σ τ => (approaches_crossed (ht σ τ)).const_mul _⟩

theorem isPositive_flipG (ht : ∀ σ τ, IsTest (t σ τ)) : (flipG t).IsPositive :=
  (tends_flipG (ht · · |>.approaches)).isPositive fun F => by
    --> ⊢ 0 ≤ (F.normSq * (flipG t).const + F.γ fun x1 x2 x3 => ↑((flipG t).one x1 x2 x3)) + F.Γ fun x1 x2 x3 x4 x5 x6 => ↑((flipG t).two x1 x2 x3 x4 x5 x6)
    simpa [flipG, Γ, mean₂, integrand₂, collision, crossed, ← integral_complex_ofReal, integral_neg,
        -Complex.mul_re, -Finset.sum_erase_eq_sub] using
      F.flipG (ht · · |>.memLp)

/-- The observable of the condition T2. -/
def T2 (f g : ι → Space → ℝ) (t : ι → ι → Triple → ℝ) : Observable ι where
  const := ∑ σ, ∫ p, f σ p * f σ p
  one σ a c := dyad (f σ + g σ) a c - dyad (f σ) a c + 2 * meanFields f t σ a c + collisions t σ a c
  two σ τ a b c d := 2 * scattering (g σ) (t σ τ) a b c d + products t σ τ a b c d

variable {F G : ℕ → ι → Space → ℝ} {f g : ι → Space → ℝ}

theorem tends_T2 (hf : ∀ σ, Approaches c (F · σ) (f σ)) (hg : ∀ σ, Approaches c (G · σ) (g σ))
    (ht : ∀ σ τ, Approaches c (T · σ τ) (t σ τ)) :
    Tends c (fun m => T2 (F m) (G m) (T m)) (T2 f g t) where
  const := tendsto_finsetSum _ fun σ _ => ((hf σ).mul (hf σ).1).tendsto_integral
  one σ := (approaches_dyad ((hf σ).add (hg σ))).sub (approaches_dyad (hf σ))
    |>.add ((approaches_meanFields ht hf σ).const_mul 2) |>.add (approaches_collisions ht σ)
  two σ τ := (((hg σ).mul_prod (ht σ τ)).const_mul 2).add (approaches_products ht σ τ)

theorem isPositive_T2 (hf : ∀ σ, IsTest (f σ)) (hg : ∀ σ, IsTest (g σ))
    (ht : ∀ σ τ, IsTest (t σ τ)) : (T2 f g t).IsPositive :=
  (tends_T2 (hf · |>.approaches) (hg · |>.approaches) (ht · · |>.approaches)).isPositive fun F => by
    --> ⊢ 0 ≤ (F.normSq * (T2 f g t).const + F.γ fun x1 x2 x3 => ↑((T2 f g t).one x1 x2 x3)) + F.Γ fun x1 x2 x3 x4 x5 x6 => ↑((T2 f g t).two x1 x2 x3 x4 x5 x6)
    simpa [T2, meanFields, collisions, products, exchanged, dyad, meanField, collision, scattering,
        Fermions.ladder, ring, crossed, ← integral_complex_ofReal, sq] using
      F.T2 (hf · |>.memLp) (hg · |>.memLp) (ht · · |>.memLp)

/-- The mean per volume `(2 π) ^ 3` of all the translates of an observable, in a homogeneous state
with the momentum distributions `μ` and the two-body density matrices `Γ`. -/
def mean (O : Observable ι) (μ : ι → FiniteMeasure Space) (Γ : ι → ι → ShellMeasure) : ℝ :=
  O.const + ∑ σ, ((∫ k, O.one σ k k ∂μ σ) + ∑ τ, Γ σ τ (O.two σ τ))

/-- The mean in a homogeneous state is continuous in the observable. -/
theorem Tends.mean {A : ℕ → Observable ι} {O} (h : Tends c A O) (μ Γ) :
    Tendsto (A · |>.mean μ Γ) atTop (𝓝 (O.mean μ Γ)) :=
  h.const.add <| tendsto_finsetSum _ fun σ _ => ((h.one σ).diagonal.tendsto_integral _).add <|
    tendsto_finsetSum _ fun τ _ => (Γ σ τ).tendsto (h.two σ τ).onShell

end Observable

end Jellium

end

end Jellium.Lower.Mixture.Observables

section Jellium.Lower.Mixture.Basic

/-!
# An infinite gas of several species

A `Mixture` is a homogeneous state of fermions, such as the two spins of the electron gas. We keep
only its density matrices of one and two bodies. It obeys every linear inequality between these that
holds in all finite systems, provided that its kernels are real test functions and its two-body part
is *stable*, that is, bounded below by a one-body operator. So to use a new condition of that kind,
it is enough to prove it for `Fermions`.

Here we do that for P, G and T2, and extend them to kernels that may jump. The conventions are those
of a `Gas`, except that the means are not divided by the number of species.

## Main statements

* `Mixture.μ_le_volume`: the Pauli principle, which gives us the occupations `Mixture.n`.
* `Mixture.P`, `Mixture.G`, `Mixture.flipG` and `Mixture.T2`.
-/

open Filter Finset MeasureTheory
open scoped Shortcuts Topology

noncomputable section

namespace Jellium

open Fermions Observable

/-- A homogeneous gas of fermions, whose species are in `ι`. -/
structure Mixture (ι : Type) [Fintype ι] where
  /-- The momentum distribution of each species. -/
  μ : ι → FiniteMeasure Space
  /-- The two-body density matrices. In `Γ σ τ w`, the kernel `w a b c d` takes a particle of the
  species `σ` from `c` to `a`, and one of the species `τ` from `d` to `b`. -/
  Γ : ι → ι → ShellMeasure
  /-- The kinetic energy is finite. -/
  integrable_sq σ : Integrable (‖·‖ ^ 2) (μ σ).toMeasure
  /-- The order of the two particles doesn't matter. -/
  Γ_swap σ τ {w} : IsKernel w → Γ τ σ (fun a b c d => w b a d c) = Γ σ τ w
  /-- The density matrices are Hermitian. -/
  Γ_comm σ τ {w} : IsKernel w → Γ σ τ (fun a b c d => w c d a b) = Γ σ τ w
  /-- Two particles of one species are antisymmetric. -/
  Γ_exchange σ {w} : IsKernel w → Γ σ σ (fun a b c d => w a b d c) = -Γ σ σ w
  /-- The gas inherits the stable linear inequalities of finite systems. -/
  nonneg {O : Observable ι} : O.IsPositive → O.IsStable → 0 ≤ O.mean μ Γ

namespace Mixture

variable {ι : Type} [Fintype ι] (M : Mixture ι) {f g : ι → Space → ℝ} {t : ι → ι → Triple → ℝ}

/-- If an observable depends continuously on some functions, then its mean stays nonnegative when we
let them jump. -/
theorem nonneg_of_isTest {α V : Type} [Fintype α] [NormedAddCommGroup V] [MeasurableSpace V]
    [BorelSpace V] (O : (α → V → ℝ) → Observable ι) {f} (hf : ∀ a, Decays (f a))
    (tends : ∀ {F : ℕ → α → V → ℝ} {f},
      (∀ a, Approaches False (F · a) (f a)) → Tends False (fun m => O (F m)) (O f))
    (base : ∀ {f}, (∀ a, IsTest (f a)) → 0 ≤ (O f).mean M.μ M.Γ) : 0 ≤ (O f).mean M.μ M.Γ :=
  Decays.induction_pi hf @base fun _ _ h => ge_of_tendsto' ((tends (⟨h ·, nofun⟩)).mean _ _)

/-- The condition T2 as the mean of one observable, for all decaying functions. -/
theorem mean_T2_nonneg (hf : ∀ σ, Decays (f σ)) (hg : ∀ σ, Decays (g σ))
    (ht : ∀ σ τ, Decays (t σ τ)) : 0 ≤ (Observable.T2 f g t).mean M.μ M.Γ := by
  -- We may assume that each of the three is continuous.
  refine M.nonneg_of_isTest (.T2 · g t) hf
    (fun h => tends_T2 h (hg · |>.approaches) (ht · · |>.approaches)) fun {f} hf => ?_
  --> hf✝ : ∀ (σ : ι), Decays (f✝ σ);  hf : ∀ (a : ι), IsTest (f a)
  refine M.nonneg_of_isTest (.T2 f · t) hg
    (fun h => tends_T2 (hf · |>.approaches) h (ht · · |>.approaches)) fun {g} hg => ?_
  --> hg✝ : ∀ (σ : ι), Decays (g✝ σ);  hg : ∀ (a : ι), IsTest (g a)
  refine M.nonneg_of_isTest (.T2 f g ·.curry) (f := t.uncurry) (fun _ => ht _ _)
    (fun h => tends_T2 (hf · |>.approaches) (hg · |>.approaches) fun _ _ => h _) fun {t} ht => ?_
  -- Without the orbitals `f`, the same inequality has no constant, and so shows stability.
  --> ht✝ : ∀ (σ τ : ι), Decays (t✝ σ τ);  t : ι × ι → Triple → ℝ;  ht : ∀ (a : ι × ι), IsTest (t a)
  --> ⊢ 0 ≤ (Observable.T2 f g (Function.curry t)).mean M.μ M.Γ
  have positive {f} (hf) := isPositive_T2 (f := f) (t := t.curry) hf hg fun _ _ => ht _
  --> positive : ∀ {f : ι → Space → ℝ}, (∀ (σ : ι), IsTest (f σ)) → (Observable.T2 f g (Function.curry t)).IsPositive
  exact M.nonneg (positive hf) ⟨_, (positive fun _ => .zero).of_const (by simp [Observable.T2])⟩

/-! ### The occupations -/

/-- **The Pauli principle.** -/
theorem μ_le_volume (σ : ι) : (M.μ σ).toMeasure ≤ volume := Measure.le_iff.2 fun s hs => by
  --> ⊢ ↑(M.μ σ) s ≤ volume s
  classical
  simp only [hs.measure_eq_iSup_isCompact]
  --> ⊢ ⨆ K, ⨆ (_ : K ⊆ s), ⨆ (_ : IsCompact K), ↑(M.μ σ) K ≤ ⨆ K, ⨆ (_ : K ⊆ s), ⨆ (_ : IsCompact K), volume K
  gcongr 3 with K _ hK
  -- Without a vertex, T2 says that a compact set of momenta holds at most its volume.
  --> K : Set Space;  i✝ : K ⊆ s;  hK : IsCompact K  ⊢ ↑(M.μ σ) K ≤ volume K
  obtain ⟨R, le⟩ := hK.isBounded.exists_norm_le
  --> R : ℝ;  le : ∀ x ∈ K, ‖x‖ ≤ R
  have hf (τ) : Decays (K.indicator fun _ => if τ = σ then 1 else 0) :=
    ((IsMultiplier.indicator hK.measurableSet (if τ = σ then 1 else 0)).cutoff R).congr
      fun k => by by_cases h : k ∈ K <;> simp [h, le]
  --> hf : ∀ (τ : ι), Decays (K.indicator fun x => if τ = σ then 1 else 0)
  have key := M.mean_T2_nonneg hf (hf · |>.const_mul (-1)) fun _ _ => .zero
  --> key : 0 ≤ (Observable.T2 (fun σ_1 => K.indicator fun x => if σ_1 = σ then 1 else 0) (fun x x_1 => -1 * K.indicator (fun x_2 => if x = σ then 1 else 0) x_1) fun x x_1 x_2 => 0).mean M.μ M.Γ
  simp +contextual [mean, Observable.T2, dyad, meanFields, meanField, collisions, collision,
    exchanged, scattering, products, Fermions.ladder, ring, crossed, ShellMeasure.toFun, onShell,
    integral_neg, ← Set.inter_indicator_mul, hK.measurableSet, Measure.real] at key
  --> key : (↑(M.μ σ) K).toReal ≤ (volume K).toReal
  exact (ENNReal.toReal_le_toReal (by simp) hK.measure_ne_top).1 key

/-- The occupation of the momentum `k` by the species `σ`. -/
def n (σ : ι) (k : Space) : ℝ := min 1 ((M.μ σ).toMeasure.rnDeriv volume k).toReal

/-- The number of particles of the species `σ`, per volume `(2 π) ^ 3`. -/
def density (σ : ι) : ℝ := ∫ k, M.n σ k

variable (σ : ι)

@[fun_prop] theorem measurable_n : Measurable (M.n σ) := by unfold n; /-> ⊢ Measurable fun k => min 1 ((↑(M.μ σ)).rnDeriv volume k).toReal -/ fun_prop

theorem n_nonneg (k : Space) : 0 ≤ M.n σ k := le_min zero_le_one ENNReal.toReal_nonneg

theorem n_le_one (k : Space) : M.n σ k ≤ 1 := min_le_left ..

/-- The momentum distribution has the density `n`. -/
theorem μ_eq : M.μ σ = volume.withDensity (.ofReal <| M.n σ ·) := by
  refine (Measure.withDensity_rnDeriv_eq _ _ (M.μ_le_volume σ).absolutelyContinuous).symm.trans
    (withDensity_congr_ae ?_)
  --> ⊢ (↑(M.μ σ)).rnDeriv volume =ᵐ[volume] fun x => ENNReal.ofReal (M.n σ x)
  filter_upwards [Measure.rnDeriv_le_one_of_le (M.μ_le_volume σ)] with k (hk : _ ≤ 1)
  --> k : Space;  hk : (↑(M.μ σ)).rnDeriv volume k ≤ 1
  --> ⊢ (↑(M.μ σ)).rnDeriv volume k = ENNReal.ofReal (M.n σ k)
  simp [n, hk, (hk.trans_lt ENNReal.one_lt_top).ne]

theorem integral_μ (f : Space → ℝ) : ∫ k, f k ∂M.μ σ = ∫ k, M.n σ k * f k := by
  simp [μ_eq, integral_withDensity_eq_integral_toReal_smul (M.measurable_n σ).ennreal_ofReal,
    n_nonneg]

theorem integrable_μ {f : Space → ℝ} :
    Integrable f (M.μ σ) ↔ Integrable fun k => M.n σ k * f k := by
  simp [μ_eq, integrable_withDensity_iff (M.measurable_n σ).ennreal_ofReal, n_nonneg, mul_comm]

theorem hasIntegral_n : HasIntegral (M.n σ) (M.density σ) :=
  ⟨by simpa using (M.integrable_μ σ).1 (integrable_const 1), rfl⟩

/-- Every bounded function of the momentum has a mean. -/
theorem occupy {f : Space → ℝ} (h : IsMultiplier f) :
    HasIntegral (fun k => M.n σ k * f k) (∫ k, M.n σ k * f k) :=
  ⟨h.integrable (M.hasIntegral_n σ).integrable, rfl⟩

/-- The diagonal of a one-body diagram has a mean. -/
theorem occupy_diagonal {h : Space → Space → ℝ} (decays : Approaches False (fun _ => ↿h) ↿h) :
    HasIntegral (fun k => M.n σ k * h k k) (∫ k, M.n σ k * h k k) :=
  M.occupy σ (decays.diagonal.decays_apply 0).isMultiplier

/-! ### The conditions -/

/-- **The condition P**, as in `Fermions.P`. -/
theorem P (ht : ∀ σ τ, Decays (t σ τ)) : 0 ≤ ∑ σ, ∑ τ, M.Γ σ τ (ladder (t σ τ)) := by
  simpa [mean, Observable.P] using M.nonneg_of_isTest (.P ·.curry) (f := t.uncurry)
    (fun _ => ht _ _) (fun h => tends_P fun _ _ => h _)
    fun h => M.nonneg (isPositive_P fun _ _ => h _) ⟨_, isPositive_P fun _ _ => h _⟩

/-- **The condition G with a flip**, as in `Fermions.flipG`. -/
theorem flipG (ht : ∀ σ τ, Decays (t σ τ)) :
    ∑ σ, ∑ τ, M.Γ σ τ (crossed (t σ τ)) ≤
      ∑ σ, ∫ k, M.n σ k * ∑ τ, collision (t σ τ) (t σ τ) k k := by
  have key := M.nonneg_of_isTest (.flipG ·.curry) (f := t.uncurry) (fun _ => ht _ _)
    (fun h => tends_flipG fun _ _ => h _)
    fun h => M.nonneg (isPositive_flipG fun _ _ => h _) ⟨_, isPositive_flipG fun _ _ => h _⟩
  --> key : 0 ≤ (Observable.flipG (Function.curry (Function.uncurry t))).mean M.μ M.Γ
  simp only [mean, Observable.flipG, ShellMeasure.const_mul, sum_add_distrib, integral_μ] at key
  --> key : 0 ≤ 0 + ((∑ x, ∫ (k : Space), M.n x k * ∑ τ, collision (Function.curry (Function.uncurry t) x τ) (Function.curry (Function.uncurry t) x τ) k k) + ∑ x, ∑ τ, -1 * ↑(M.Γ x τ) (crossed (Function.curry (Function.uncurry t) x τ)))
  simpa using key

/-- **The condition G**, as in `Fermions.G`. -/
theorem G {f : Space → ℝ} {t : ι → Triple → ℝ} (hf : Decays f) (ht : ∀ σ, Decays (t σ)) :
    0 ≤ (∫ p, f p ^ 2) + ∑ σ, (2 * (∫ k, M.n σ k * meanField f (t σ) k k) +
      (∫ k, M.n σ k * collision (t σ) (t σ) k k) + ∑ τ, M.Γ σ τ (ring (t σ) (t τ))) := by
  -- As for T2, the same inequality without `f` shows stability.
  have key : 0 ≤ (Observable.G f t).mean M.μ M.Γ :=
    M.nonneg_of_isTest (.G f) ht (tends_G hf.approaches) fun {t} ht =>
      M.nonneg_of_isTest (fun f => .G (f ()) t) (fun _ => hf)
        (fun h => tends_G (h _) (ht · |>.approaches)) fun hf => M.nonneg (isPositive_G (hf _) ht)
          ⟨_, (isPositive_G .zero ht).of_const (by simp [Observable.G])⟩
  -- It remains to split the one-body mean.
  simp only [mean, integral_μ, sq] at key ⊢
  --> key : 0 ≤ (Observable.G f t).const + ∑ x, ((∫ (k : Space), M.n x k * (Observable.G f t).one x k k) + ∑ τ, ↑(M.Γ x τ) ((Observable.G f t).two x τ))
  --> ⊢ 0 ≤ (∫ (p : Space), f p * f p) + …
  refine key.trans_eq (congrArg _ (sum_congr rfl fun σ _ => congrArg (· + _) (.symm ?_)))
  --> σ : ι;  x✝ : σ ∈ univ  ⊢ … + … = ∫ (k : Space), M.n σ k * (Observable.G f t).one σ k k
  replace ht := (ht σ).approaches
  --> ht : Approaches False (fun x => t σ) (t σ)
  exact ((M.occupy_diagonal σ (approaches_meanField ht hf.approaches)).const_mul 2).add
      (M.occupy_diagonal σ (approaches_collision ht ht))
    |>.eq_integral fun _ => by rw [Observable.G]; /-> x✝ : Space  ⊢ M.n σ x✝ * { const := ∫ (p : Space), f p * f p, one := fun σ a c => 2 * meanField f (t σ) a c + collision (t σ) (t σ) a c, two := fun σ τ => ring (t σ) (t τ) }.one σ x✝ x✝ = 2 * (M.n σ x✝ * meanField f (t σ) x✝ x✝) + M.n σ x✝ * collision (t σ) (t σ) x✝ x✝ -/ ring

/-- **The condition T2**, as in `Fermions.T2`. The orbitals `g` need only be bounded. -/
theorem T2 (hf : ∀ σ, Decays (f σ)) (hg : ∀ σ, IsMultiplier (g σ)) (ht : ∀ σ τ, Decays (t σ τ)) :
    0 ≤ ∑ σ, ((∫ k, f σ k ^ 2) + 2 * (∫ k, M.n σ k * (g σ k * f σ k)) + (∫ k, M.n σ k * g σ k ^ 2) +
      2 * (∫ k, M.n σ k * meanFields f t σ k k) + (∫ k, M.n σ k * collisions t σ k k) +
      ∑ τ, (2 * M.Γ σ τ (scattering (g σ) (t σ τ)) + M.Γ σ τ (products t σ τ))) := by
  wlog decays : ∀ σ, Decays (g σ) generalizing g
  -- Cut `g` off at a radius `R`, and let that grow.
  --> this : ∀ {g : ι → Space → ℝ}, (∀ (σ : ι), IsMultiplier (g σ)) → (∀ (σ : ι), Decays (g σ)) → 0 ≤ ∑ σ, ((((((∫ (k : Space), f σ k ^ 2) + 2 * ∫ (k : Space), M.n σ k * (g σ k * f σ k)) + ∫ (k : Space), M.n σ k * g σ k ^ 2) + 2 * ∫ (k : Space), M.n σ k * meanFields f t σ k k) + ∫ (k : Space), M.n σ k * collisions t σ k k) + ∑ τ, (2 * ↑(M.Γ σ τ) (scattering (g σ) (t σ τ)) + ↑(M.Γ σ τ) (products t σ τ)))
  --> decays : ¬∀ (σ : ι), Decays (g σ)
  · refine ge_of_tendsto' (x := atTop) (tendsto_finsetSum _ fun σ _ => ?_)
      fun R : ℕ => this (hg · |>.cutoff R |>.isMultiplier) (hg · |>.cutoff R)
    --> σ : ι;  x✝ : σ ∈ univ  ⊢ (long)
    have one {f} (h : IsMultiplier f) := (aecover_closedBall (x := 0)
      tendsto_natCast_atTop_atTop).integral_tendsto_of_countably_generated (M.occupy σ h).integrable
    --> one : ∀ {f : Space → ℝ}, IsMultiplier f → Tendsto (fun i => ∫ (x : Space) in Metric.closedBall 0 ↑i, M.n σ x * f x) atTop (𝓝 (∫ (x : Space), M.n σ x * f x))
    --> ⊢ (long)
    have two (τ) :=
      (((hg σ).comp fun k : Triple => k.2.1 + k.2.2 - k.1).mul (ht σ τ)).converges_cutoff
        fun k => ‖k.2.1 + k.2.2 - k.1‖
    --> two : ∀ (τ : ι), Converges (fun m x => if ‖x.2.1 + x.2.2 - x.1‖ ≤ ↑m then g σ (x.2.1 + x.2.2 - x.1) * t σ τ x else 0) fun x => g σ (x.2.1 + x.2.2 - x.1) * t σ τ x
    --> ⊢ (long)
    simp only [← integral_indicator measurableSet_closedBall, Set.indicator] at one
    --> one : ∀ {f : Space → ℝ}, IsMultiplier f → Tendsto (fun i => ∫ (x : Space), if x ∈ Metric.closedBall 0 ↑i then M.n σ x * f x else 0) atTop (𝓝 (∫ (x : Space), M.n σ x * f x))
    --> ⊢ (long)
    refine .add (.add_const _ <| .add_const _ <| .add (.const_add _ (.const_mul 2 ?_)) ?_) <|
      tendsto_finsetSum _ fun τ _ => .add_const _ (.const_mul 2 ((M.Γ σ τ).tendsto ?_))
    --> ⊢ Tendsto (fun R => ∫ (k : Space), M.n σ k * ((if ‖k‖ ≤ ↑R then g σ k else 0) * f σ k)) atTop (𝓝 (∫ (k : Space), M.n σ k * (g σ k * f σ k)))
    · simpa using one ((hg σ).mul (hf σ)).isMultiplier
    --> ⊢ Tendsto (fun R => ∫ (k : Space), M.n σ k * (if ‖k‖ ≤ ↑R then g σ k else 0) ^ 2) atTop (𝓝 (∫ (k : Space), M.n σ k * g σ k ^ 2))
    · simpa using one ((hg σ).map (· ^ 2))
    --> τ : ι;  x✝ : τ ∈ univ
    --> ⊢ Converges (fun m => onShell (scattering (fun x => if ‖x‖ ≤ ↑m then g σ x else 0) (t σ τ))) (onShell (scattering (g σ) (t σ τ)))
    · simpa only [← ite_zero_mul] using! two τ
  -- It remains to split the mean into its terms.
  --> decays : ∀ (σ : ι), Decays (g σ)
  refine (M.mean_T2_nonneg hf decays ht).trans_eq ?_
  --> ⊢ (Observable.T2 f g t).mean M.μ M.Γ = …
  have hT (σ τ) := (ht σ τ).approaches
  --> hT : ∀ (σ τ : ι), Approaches False (fun x => t σ τ) (t σ τ)
  rw [mean, Observable.T2, ← sum_add_distrib]
  refine sum_congr rfl fun σ _ => ?_
  --> σ : ι;  x✝ : σ ∈ univ  ⊢ (long)
  have one := (M.occupy σ ((hg σ).mul (hf σ)).isMultiplier).const_mul 2
    |>.add (M.occupy σ ((hg σ).map (· ^ 2)))
    |>.add ((M.occupy_diagonal σ (approaches_meanFields hT (hf · |>.approaches) σ)).const_mul 2)
    |>.add (M.occupy_diagonal σ (approaches_collisions hT σ))
  --> one : HasIntegral (fun x => 2 * (M.n σ x * (g σ x * f σ x)) + M.n σ x * g σ x ^ 2 + 2 * (M.n σ x * meanFields f t σ x x) + M.n σ x * collisions t σ x x) ((((2 * ∫ (k : Space), M.n σ k * (g σ k * f σ k)) + ∫ (k : Space), M.n σ k * g σ k ^ 2) + 2 * ∫ (k : Space), M.n σ k * meanFields f t σ k k) + ∫ (k : Space), M.n σ k * collisions t σ k k)
  --> ⊢ (long)
  have two (τ) := (M.Γ σ τ).add (v := fun a b c d => 2 * scattering (g σ) (t σ τ) a b c d)
    ((((hg σ).comp _).mul (ht σ τ)).const_mul 2)
    ((approaches_products hT σ τ).onShell.decays_apply 0)
  --> two : ∀ (τ : ι), (↑(M.Γ σ τ) fun a b c d => 2 * scattering (g σ) (t σ τ) a b c d + products t σ τ a b c d) = (↑(M.Γ σ τ) fun a b c d => 2 * scattering (g σ) (t σ τ) a b c d) + ↑(M.Γ σ τ) (products t σ τ)
  --> ⊢ (long)
  rw [(M.integral_μ σ _).trans (one.eq_integral fun _ => by simp [dyad]; ring).symm]
  simp only [two, ShellMeasure.const_mul, add_assoc, sq]

end Mixture

end Jellium

end

end Jellium.Lower.Mixture.Basic

section Jellium.Lower.Mixture.Average

/-!
# The average over the spins

If a certificate ignores spin, it sees only the sums of the density matrices over the species.
Divided by their number `ν`, these form a `Gas` (`Mixture.toGas`). Its conditions are those of the
mixture, with the same functions for all species, so that each closed loop gives a factor `ν`. Only
the condition G for waves of spin needs different ones.
-/

open Finset MeasureTheory
open scoped NNReal Shortcuts

noncomputable section

namespace Jellium.Mixture

open Fermions

variable {ι : Type} [Fintype ι] (M : Mixture ι) {ν F : ℝ} {t : Triple → ℝ} {b : Space → ℝ}

/-- `G` is the average of the mixture over its `ν` species. -/
structure HasAverage (G : Gas ν F) : Prop where
  n k : ∑ σ, M.n σ k = ν * G.n k
  Γ {w} : IsKernel w → ∑ σ, ∑ τ, M.Γ σ τ w = ν * G.Γ w

variable {M} in
/-- The sum of the momentum distributions has the density `ν * G.n`. -/
theorem HasAverage.integral_eq {G : Gas ν F} (h : M.HasAverage G) (f : Space → ℝ) :
    ∫ k, f k ∂∑ σ, (M.μ σ).toMeasure = ν * ∫ k, G.n k * f k := by
  have total : ∑ σ, (M.μ σ).toMeasure = volume.withDensity (.ofReal <| ∑ σ, M.n σ ·) := by
    ext s hs
    --> s : Set Space;  hs : MeasurableSet s
    --> ⊢ (∑ σ, ↑(M.μ σ)) s = (volume.withDensity fun x => ENNReal.ofReal (∑ σ, M.n σ x)) s
    simp [M.μ_eq, hs, ENNReal.ofReal_sum_of_nonneg, M.n_nonneg,
      lintegral_finsetSum _ fun σ _ => (M.measurable_n σ).ennreal_ofReal]
  rw [total, integral_withDensity_eq_integral_toReal_smul (by fun_prop) (by simp)]
  --> ⊢ ∫ (x : Space), (ENNReal.ofReal (∑ σ, M.n σ x)).toReal • f x ∂volume = ν * ∫ (k : Space), G.n k * f k
  simp [h.n, G.n_nonneg, show 0 < ν by grind [G.spins], mul_assoc, integral_const_mul]

/-- The occupation of the momentum `k`, averaged over the species. -/
def averageN (k : Space) : ℝ := (Fintype.card ι : ℝ)⁻¹ * ∑ σ, M.n σ k

/-- The sum of all the two-body density matrices, divided by the number of species. -/
def averageΓ : ShellMeasure where
  part s := (Fintype.card ι : ℝ≥0)⁻¹ • ∑ σ : ι × ι, (M.Γ σ.1 σ.2).part s
  temperate s := by
    --> ⊢ ((↑(Fintype.card ι))⁻¹ • ∑ σ, (M.Γ σ.1 σ.2).part s).HasTemperateGrowth
    obtain ⟨n, le⟩ := Finite.exists_le fun σ : ι × ι => ((M.Γ σ.1 σ.2).part s).integrablePower
    --> n : ℕ;  le : ∀ (i : ι × ι), ((M.Γ i.1 i.2).part s).integrablePower ≤ n
    refine ⟨n, .smul_measure_nnreal <| integrable_finsetSum_measure.2 fun σ _ =>
      (Measure.integrable_pow_neg_integrablePower _).mono'
        (Measurable.aestronglyMeasurable (by fun_prop)) (.of_forall fun k => ?_)⟩
    --> σ : ι × ι;  x✝ : σ ∈ univ;  k : Triple
    --> ⊢ ‖(1 + ‖k‖) ^ (-↑n)‖ ≤ (1 + ‖k‖) ^ (-↑((M.Γ σ.1 σ.2).part s).integrablePower)
    grw [Real.norm_of_nonneg (by positivity), le σ]
    --> ⊢ 1 ≤ 1 + ‖k‖
    simp

theorem isMultiplier_field (hb : Decays b) (ht : Decays t) :
    IsMultiplier fun k => ∫ p, b p * t (k, p, k) :=
  ((hb.mul_prod ht).comp fun x : Space × Space => (x.2, x.1, x.2, x.1)).integral.isMultiplier

theorem isMultiplier_loop (ht : Decays t) : IsMultiplier fun k => ∫ p, ∫ q, t (k, p, q) :=
  (ht.comp fun x : (Space × Space) × Space => (x.1.1, x.1.2, x.2)).integral.integral.isMultiplier

variable (card : Fintype.card ι = ν)
include card

theorem integral_averageN {f : Space → ℝ} (h : IsMultiplier f) :
    ∫ k, M.averageN k * f k = ν⁻¹ * ∑ σ, ∫ k, M.n σ k * f k :=
  (((HasIntegral.total (M.occupy · h)).const_mul _).congr
    (by simp [averageN, card, mul_assoc, sum_mul]) rfl).eq

theorem averageΓ_eq {w : TwoBody} (hw : IsKernel w) : M.averageΓ w = ν⁻¹ * ∑ σ, ∑ τ, M.Γ σ τ w := by
  simp [← Fintype.sum_prod_type', averageΓ, ShellMeasure.toFun, integral_finsetSum_measure,
    hw.integrable, NNReal.smul_def, mul_sub, card]

/-! ### The conditions of a gas -/

/-- If all species have the same orbital and vertex, the direct mean field counts `ν` times. -/
theorem meanFields_const (hb : Decays b) (ht : Decays t) (σ : ι) (k : Space) :
    meanFields (fun _ => b) (fun _ _ => t) σ k k = ∫ p, b p * spinTrace ν t (k, p, k) := by
  have each (L : Space → Triple) (hL := by fun_prop) :=
    HasIntegral.of_integrable ((ht.isMultiplier.comp L hL).integrable hb.integrable)
  --> each : ∀ (L : Space → Triple), autoParam (Measurable L) meanFields_const._auto_1_1 → HasIntegral (fun x => b x * t (L x)) (∫ (x : Space), b x * t (L x))
  exact (HasIntegral.total fun _ => each (k, ·, k)).sub (each (k, k, ·))
    |>.eq_integral fun _ => by simp [spinTrace, card]; /-> ⊢ b x✝ * (ν * t (k, x✝, k) - t (k, k, x✝)) = ν * (b x✝ * t (k, x✝, k)) - b x✝ * t (k, k, x✝) -/ ring

/-- If all species have the same vertex, the direct collision counts `ν` times. -/
theorem collisions_const (ht : Decays t) (σ : ι) (k : Space) :
    collisions (fun _ _ => t) σ k k = ∫ p, ∫ q, t (k, p, q) * spinTrace ν t (k, p, q) := by
  have each {t'} (h : Decays t') := (ht.mul h).slice k
  --> each : ∀ {t' : Triple → ℝ}, Decays t' → Decays fun y => t (k, y) * t' (k, y)
  have hx := ht.comp fun k : Triple => (k.1, k.2.2, k.2.1)
  --> hx : Decays fun x => t (x.1, x.2.2, x.2.1)
  exact (HasIntegral.total fun _ => (each ht).integral.hasIntegral).sub
      (each hx).integral.hasIntegral
    |>.eq_integral fun p => .symm <|
      (HasIntegral.total fun _ => ((each ht).slice p).hasIntegral).sub
          ((each hx).slice p).hasIntegral
        |>.eq_integral fun _ => by simp [spinTrace, card]; /-> p : Space  ⊢ t (k, p, x✝) * (ν * t (k, p, x✝) - t (k, x✝, p)) = ν * (t (k, p, x✝) * t (k, p, x✝)) - t (k, p, x✝) * t (k, x✝, p) -/ ring

/-- If all species have the same vertex, the direct ring counts `ν` times. -/
theorem products_const (σ τ : ι) : products (fun _ _ => t) σ τ = channelProducts ν t := by
  ext
  --> x✝³ x✝² x✝¹ x✝ : Space
  --> ⊢ products (fun x x_1 => t) σ τ x✝³ x✝² x✝¹ x✝ = channelProducts ν t x✝³ x✝² x✝¹ x✝
  simp [products, channelProducts, Fermions.ladder, ring, crossed, exchanged, card]

/-- The condition G for waves of spin, summed over their components. -/
theorem spinG {B : Space × Space → ℝ} (pos : 0 < ν) (hB : Decays B) :
    ∑ σ, ∑ τ, (ν * M.Γ σ τ (oneBodyProduct true B B) + M.Γ σ τ (oneBodyProduct false B B)) ≤
      (ν ^ 2 - 1) * ∑ σ, ∫ k, M.n σ k * ∫ q, B (q, k) ^ 2 := by
  classical
  -- Our conditions integrate over a label, so we add a dummy one.
  obtain ⟨e, he, unit, -⟩ := exists_decays_normalised
  --> e : Space → ℝ;  he : Decays e;  unit : ∫ (p : Space), e p * e p = 1
  have vertex := (he.mul_prod hB).comp fun k : Triple => (k.2.1, k.2.2, k.1)
  -- The diagonal components compare one species `ρ` with all of them, and the others are flips.
  --> vertex : Decays fun x => e (x.2.1, x.2.2, x.1).1 * B (x.2.1, x.2.2, x.1).2
  have diagonal := univ.sum_nonneg fun ρ _ =>
    M.G .zero fun σ => vertex.const_mul ((if σ = ρ then ν else 0) - 1)
  have flips := M.flipG fun σ τ =>
    (vertex.comp fun k : Triple => (k.1, k.2.2, k.2.1)).const_mul (1 - if τ = σ then 1 else 0)
  have same (σ) := M.Γ_exchange σ (hB.oneBodyProduct hB false)
  --> same : ∀ (σ : ι), (↑(M.Γ σ σ) fun a b c d => oneBodyProduct false B B a b d c) = -↑(M.Γ σ σ) (oneBodyProduct false B B)
  have order (r s p k l) :
      r * (e p * B k) * (s * (e p * B l)) = e p * e p * (r * s * (B l * B k)) := by ring
  simp +unfoldPartialApp only [meanField, collision, ring, crossed, conj_trivial, order,
    integral_const_mul, integral_mul_const, unit, one_mul, ShellMeasure.const_mul, ← sum_mul,
    mul_left_comm (M.n _ _), oneBodyProduct, cond, sq] at diagonal flips same ⊢
  --> same : ∀ (σ : ι), (↑(M.Γ σ σ) fun a b c d => B (d, a) * B (b, c)) = -↑(M.Γ σ σ) fun a b c d => B (c, a) * B (b, d)
  --> flips : (∑ x, ∑ x_1, (1 - if x_1 = x then 1 else 0) * (1 - if x_1 = x then 1 else 0) * ↑(M.Γ x x_1) fun a b c d => B (d, a) * B (b, c)) ≤ ∑ x, (∑ i, (1 - if i = x then 1 else 0) * (1 - if i = x then 1 else 0)) * ∫ (a : Space), M.n x a * ∫ (a_1 : Space), B (a_1, a) * B (a_1, a)
  --> ⊢ ∑ x, ∑ x_1, ((ν * ↑(M.Γ x x_1) fun a b c d => B (d, a) * B (b, c)) + ↑(M.Γ x x_1) fun a b c d => B (c, a) * B (b, d)) ≤ (ν * ν - 1) * ∑ x, ∫ (k : Space), M.n x k * ∫ (q : Space), B (q, k) * B (q, k)
  simp [sub_mul, mul_sub, sum_add_distrib, ← mul_sum, card, same] at diagonal flips ⊢
  --> diagonal : 0 ≤ ((ν * ν * ∑ x, ∫ (a : Space), M.n x a * ∫ (a_1 : Space), B (a_1, a) * B (a_1, a)) - ν * ∑ x, ∫ (a : Space), M.n x a * ∫ (a_1 : Space), B (a_1, a) * B (a_1, a)) + ((ν * ν * ∑ i, ↑(M.Γ i i) fun a b c d => B (c, a) * B (b, d)) - ν * ∑ i, ∑ i_1, ↑(M.Γ i_1 i) fun a b c d => B (c, a) * B (b, d))
  --> flips : ((∑ x, ∑ x_1, …) + ∑ x, ↑(M.Γ x x) fun a b c d => B (c, a) * B (b, d)) ≤ (ν * ∑ i, ∫ (a : Space), M.n i a * …) - ∑ i, ∫ (a : Space), M.n i a * ∫ (a_1 : Space), B (a_1, a) * B (a_1, a)
  --> ⊢ ((ν * ∑ i, ∑ i_1, ↑(M.Γ i i_1) fun a b c d => B (d, a) * B (b, c)) + ∑ x, ∑ x_1, …) ≤ (ν * ν * …) - ∑ x, ∫ (k : Space), M.n x k * ∫ (q : Space), B (q, k) * B (q, k)
  rw [sum_comm] at diagonal
  --> diagonal : 0 ≤ … + (… - ν * ∑ y, ∑ x, ↑(M.Γ y x) fun a b c d => B (c, a) * B (b, d))
  exact le_of_mul_le_mul_left (by linear_combination diagonal + ν ^ 2 * flips) pos

variable (spins : ν = 1 ∨ ν = 2) (total : ∑ σ, M.density σ = ν * F)

/-- **The average of a mixture over one or two spins is a gas.** -/
def toGas : Gas ν F where
  n := M.averageN
  Γ := M.averageΓ
  spins := spins
  measurable_n := by unfold averageN; /-> ⊢ Measurable fun k => (↑(Fintype.card ι))⁻¹ * ∑ σ, M.n σ k -/ fun_prop
  n_nonneg k := mul_nonneg (by positivity) (sum_nonneg fun σ _ => M.n_nonneg σ k)
  n_le_one k := inv_mul_le_one_of_le₀ (by simpa using univ.sum_le_sum fun σ _ => M.n_le_one σ k)
    (by positivity)
  hasIntegral_n := ((HasIntegral.total M.hasIntegral_n).const_mul _).congr (fun _ => rfl) (by grind)
  integrable_n_sq := by
    --> ⊢ Integrable (fun k => M.averageN k * ‖k‖ ^ 2) volume
    simpa only [averageN, mul_assoc, sum_mul] using
      (integrable_finsetSum _ fun σ _ => (M.integrable_μ σ).1 (M.integrable_sq σ)).const_mul _
  -- The symmetries and the condition P hold for each pair of species.
  Γ_swap hw := by
    --> ⊢ (↑M.averageΓ fun a b c d => w✝ b a d c) = ↑M.averageΓ w✝
    rw [M.averageΓ_eq card hw, sum_comm]
    --> ⊢ (↑M.averageΓ fun a b c d => w✝ b a d c) = ν⁻¹ * ∑ y, ∑ x, ↑(M.Γ x y) w✝
    simp only [M.averageΓ_eq card (isKernel_swap hw), M.Γ_swap _ _ hw]
  Γ_comm hw := by simp only [M.averageΓ_eq card, hw, isKernel_comm hw, M.Γ_comm _ _ hw]
  Γ_exchange {w} single hw := by
    --> ⊢ (↑M.averageΓ fun a b c d => w a b d c) = -↑M.averageΓ w
    obtain ⟨_⟩ := Fintype.card_eq_one_iff_nonempty_unique.1 (mod_cast card.trans single)
    --> val✝ : Unique ι
    have exchange : IsKernel fun a b c d => w a b d c := by
      simpa [onShell, add_comm] using! hw.comp fun k : Triple => (k.1, k.2.2, k.2.1)
    simp [M.averageΓ_eq card, hw, exchange, M.Γ_exchange _ hw]
  Γ_ladder_nonneg {t} ht := by
    --> ⊢ 0 ≤ ↑M.averageΓ (ladder t)
    rw [M.averageΓ_eq card (w := ladder t)
      ((approaches_ladder ht.approaches).onShell.decays_apply 0)]
    --> ⊢ 0 ≤ ν⁻¹ * ∑ σ, ∑ τ, ↑(M.Γ σ τ) (ladder t)
    exact mul_nonneg (inv_nonneg.2 (by grind)) (M.P fun _ _ => ht)
  -- The condition G for the charge has the same vertex for all species.
  chargeG {B b} hB hb := by
    --> ⊢ 0 ≤ (((ν * ∫ (p : Space), b p ^ 2) - 2 * ν * ∫ (k : Space), M.averageN k * ∫ (p : Space), b p * B (p, k, k)) + ∫ (k : Space), M.averageN k * ∫ (p : Space) (q : Space), B (p, q, k) ^ 2) + ↑M.averageΓ fun k₁ k₂ k₃ k₄ => ∫ (p : Space), B (p, k₃, k₁) * B (p, k₂, k₄)
    have pos : 0 < ν := by grind
    have ht := hB.comp fun k : Triple => (k.2.1, k.2.2, k.1)
    --> ht : Decays fun x => B (x.2.1, x.2.2, x.1)
    have key := M.G (hb.const_mul (-ν)) fun _ => ht
    --> key : 0 ≤ (∫ (p : Space), (-ν * b p) ^ 2) + ∑ σ, (((2 * ∫ (k : Space), M.n σ k * meanField (fun x => -ν * b x) (fun x => B (x.2.1, x.2.2, x.1)) k k) + ∫ (k : Space), M.n σ k * collision (fun x => B (x.2.1, x.2.2, x.1)) (fun x => B (x.2.1, x.2.2, x.1)) k k) + ∑ τ, ↑(M.Γ σ τ) (ring (fun x => B (x.2.1, x.2.2, x.1)) fun x => B (x.2.1, x.2.2, x.1)))
    have rings := M.averageΓ_eq card
      ((approaches_ring ht.approaches ht.approaches).onShell.decays_apply 0)
    --> rings : ↑M.averageΓ (ring (fun x => B (x.2.1, x.2.2, x.1)) fun x => B (x.2.1, x.2.2, x.1)) = ν⁻¹ * ∑ σ, ∑ τ, ↑(M.Γ σ τ) (ring (fun x => B (x.2.1, x.2.2, x.1)) fun x => B (x.2.1, x.2.2, x.1))
    simp +unfoldPartialApp only [meanField, collision, ring, conj_trivial, mul_pow, mul_assoc,
      integral_const_mul, mul_left_comm _ (-ν), ← sq, sum_add_distrib, ← mul_sum] at key rings
    --> key : 0 ≤ ((-ν) ^ 2 * ∫ (a : Space), b a ^ 2) + ((-ν * (2 * ∑ i, ∫ (a : Space), M.n i a * ∫ (a_1 : Space), b a_1 * B (a_1, a, a)) + ∑ x, ∫ (k : Space), M.n x k * ∫ (p : Space) (q : Space), B (p, q, k) ^ 2) + ∑ x, ∑ x_1, ↑(M.Γ x x_1) fun a b c d => ∫ (p : Space), B (p, b, d) * B (p, c, a))
    --> rings : (↑M.averageΓ fun a b c d => ∫ (p : Space), B (p, b, d) * B (p, c, a)) = ν⁻¹ * ∑ x, ∑ x_1, ↑(M.Γ x x_1) fun a b c d => ∫ (p : Space), B (p, b, d) * B (p, c, a)
    rw [M.integral_averageN card (isMultiplier_field hb ht),
      M.integral_averageN card (isMultiplier_loop ht.sq),
      M.averageΓ.congr fun _ _ _ _ _ => congrArg _ (funext fun _ => mul_comm ..), rings]
    --> ⊢ 0 ≤ ((ν * ∫ (p : Space), b p ^ 2) - 2 * ν * (ν⁻¹ * ∑ σ, ∫ (k : Space), M.n σ k * ∫ (p : Space), b p * B ((k, p, k).2.1, (k, p, k).2.2, (k, p, k).1)) + ν⁻¹ * ∑ σ, ∫ (k : Space), M.n σ k * ∫ (p : Space) (q : Space), B ((k, p, q).2.1, (k, p, q).2.2, (k, p, q).1) ^ 2) + ν⁻¹ * ∑ x, ∑ x_1, ↑(M.Γ x x_1) fun a b c d => ∫ (p : Space), B (p, b, d) * B (p, c, a)
    exact (div_nonneg key pos.le).trans_eq (by field)
  spinG {B} hB := by
    --> ⊢ (↑M.averageΓ fun k₁ k₂ k₃ k₄ => ν * (B (k₄, k₁) * B (k₂, k₃)) + B (k₃, k₁) * B (k₂, k₄)) ≤ (ν ^ 2 - 1) * ∫ (k : Space), M.averageN k * ∫ (q : Space), B (q, k) ^ 2
    have pos : 0 < ν := by grind
    have h := hB.oneBodyProduct hB
    --> h : ∀ (x : Bool), IsKernel (oneBodyProduct x B B)
    rw [M.integral_averageN card hB.swap.sq.integral.isMultiplier, mul_left_comm]
    --> ⊢ … ≤ ν⁻¹ * ((ν ^ 2 - 1) * ∑ σ, ∫ (k : Space), M.n σ k * ∫ (p : Space), B ((k, p).2, (k, p).1) ^ 2)
    refine (M.averageΓ_eq card (((h true).const_mul ν).add (h false))).trans_le ?_
    --> ⊢ (ν⁻¹ * ∑ σ, ∑ τ, ↑(M.Γ σ τ) …) ≤ …
    grw [← M.spinG card pos hB]
    --> ⊢ … ≤ ν⁻¹ * ∑ σ, ∑ τ, (ν * ↑(M.Γ σ τ) (oneBodyProduct true B B) + ↑(M.Γ σ τ) (oneBodyProduct false B B))
    simp only [← ShellMeasure.const_mul _ ν]
    --> ⊢ … ≤ ν⁻¹ * ∑ x, ∑ x_1, ((↑(M.Γ x x_1) fun a b c d => ν * oneBodyProduct true B B a b c d) + ↑(M.Γ x x_1) (oneBodyProduct false B B))
    gcongr
    --> σ : ι;  a✝¹ : σ ∈ univ;  τ : ι;  a✝ : τ ∈ univ
    --> ⊢ (↑(M.Γ σ τ) …) ≤ (↑(M.Γ σ τ) …) + ↑(M.Γ σ τ) (oneBodyProduct false B B)
    exact (ShellMeasure.add _ ((h true).const_mul ν) (h false)).le
  -- In T2, all species also have the same two orbitals.
  T2 {t d b} ht hd hb := by
    --> ⊢ 0 ≤ ((((((∫ (k : Space), b k ^ 2) + 2 * ∫ (k : Space), M.averageN k * (d k * b k)) + ∫ (k : Space), M.averageN k * d k ^ 2) + 2 * ∫ (k : Space), M.averageN k * ∫ (p : Space), b p * spinTrace ν t (k, p, k)) + ∫ (k : Space), M.averageN k * ∫ (p : Space) (q : Space), t (k, p, q) * spinTrace ν t (k, p, q)) + 2 * ↑M.averageΓ fun k₁ k₂ k₃ k₄ => d k₁ * t (k₂, k₃, k₄)) + ↑M.averageΓ (channelProducts ν t)
    have pos : 0 < ν := by grind
    have key := M.T2 (fun _ => hb) (fun _ => hd) fun _ _ => ht
    --> key : 0 ≤ ∑ σ, ((((((∫ (k : Space), b k ^ 2) + 2 * ∫ (k : Space), M.n σ k * (d k * b k)) + ∫ (k : Space), M.n σ k * d k ^ 2) + 2 * ∫ (k : Space), M.n σ k * meanFields (fun x => b) (fun x x_1 => t) σ k k) + ∫ (k : Space), M.n σ k * collisions (fun x x_1 => t) σ k k) + ∑ τ, (2 * ↑(M.Γ σ τ) (scattering d t) + ↑(M.Γ σ τ) (products (fun x x_1 => t) σ τ)))
    have one {f} := M.integral_averageN (f := f) card
    --> one : ∀ {f : Space → ℝ}, IsMultiplier f → ∫ (k : Space), M.averageN k * f k = ν⁻¹ * ∑ σ, ∫ (k : Space), M.n σ k * f k
    rw [one (hd.mul hb).isMultiplier, one (hd.map (· ^ 2)),
      one (isMultiplier_field hb ht.spinTrace), one (isMultiplier_loop (ht.mul ht.spinTrace)),
      M.averageΓ_eq card ht.channelProducts, M.averageΓ_eq card (by exact (hd.comp _).mul ht)]
    --> ⊢ 0 ≤ (((∫ (k : Space), b k ^ 2) + 2 * (ν⁻¹ * ∑ σ, ∫ (k : Space), M.n σ k * (d k * b k)) + ν⁻¹ * ∑ σ, ∫ (k : Space), M.n σ k * d k ^ 2) + 2 * (ν⁻¹ * ∑ σ, ∫ (k : Space), M.n σ k * …) + ν⁻¹ * ∑ σ, ∫ (k : Space), M.n σ k * …) + 2 * (ν⁻¹ * ∑ σ, ∑ τ, ↑(M.Γ σ τ) …) + ν⁻¹ * ∑ σ, ∑ τ, ↑(M.Γ σ τ) (channelProducts ν t)
    simp +unfoldPartialApp only [meanFields_const card hb ht, collisions_const card ht,
      products_const card, scattering, conj_trivial, sum_add_distrib, ← mul_sum, sum_const,
      card_univ, nsmul_eq_mul, card] at key
    exact (div_nonneg key pos.le).trans_eq (by field)

theorem hasAverage_toGas : M.HasAverage (M.toGas card spins total) where
  n k := (inv_mul_eq_iff_eq_mul₀ (by grind)).1 (by simp only [toGas, averageN, card])
  Γ hw := (inv_mul_eq_iff_eq_mul₀ (by grind)).1 (M.averageΓ_eq card hw).symm

end Jellium.Mixture

end

end Jellium.Lower.Mixture.Average

/-!
----------------------------------------------------------------------------------------------------
# Chapter 25. From finitely many electrons to the gas

The conditions on finite systems survive the limit (`IsLimit.mean_nonneg`). So a bound holds if no
mixture beats it (`IsSplit.exists_mixture`). This needs no certificate.

* `Sample.Basic`: Finitely many electrons, in momentum space
* `Sample.Squares`: Two squares for the potential energy
* `Sample.Translations`: Integrating over all translations
* `Sample.Compact`: Ever larger samples have a limit
* `Sample.Container`: The container
* `Sample.Limit`: The limit of the samples is a mixture
* `Sample.Transform`: From positions to momenta
* `Sample.Main`: From the sum-rule flow to a mixture
-/

section Jellium.Lower.Sample.Basic

/-!
# Finitely many electrons, in momentum space

This folder takes the thermodynamic limit. A `Sample` is one wave function in momentum space. Two
squares bound its potential energy (`Squares`). If we integrate an inequality for finite systems
over all translations, it becomes one for operators that conserve momentum (`Translations`), though
we must confine its constant term to the region that holds the electrons (`Container`). Ever larger
samples converge (`Compact`), and their limit is a `Mixture` (`Limit`). Finally, the states of the
problem give such samples (`Transform`, `Main`).

Here we define the means `nOf` and `ΓOf` for each species, prove their symmetries, and show that
they have densities. The totals are `n` and `Γ`. A two-body operator that conserves momentum moves
some momentum `q` from one electron to another. So its mean is an integral over `q` and the momenta
`k` of all the electrons. We compare such integrals by shifting one variable at a time.
-/

open Finset MeasureTheory
open scoped BoundedContinuousFunction RealInnerProductSpace SchwartzMap Shortcuts

noncomputable section

namespace Jellium

/-- The momenta of `N` electrons. -/
abbrev Momenta (N : ℕ) := Fin N → Space

variable {ι : Type} {N : ℕ} {c : ℝ}

namespace Sample

-- These instances only save time.
scoped instance : (volume : Measure (Momenta N)).IsAddHaarMeasure := Measure.pi.isAddHaarMeasure _
scoped instance : SFinite (volume : Measure (Momenta N)) := inferInstance
scoped instance : BorelSpace (Momenta N) := inferInstance
scoped instance : MeasurableAdd₂ (Momenta N) := inferInstance
scoped instance : MeasurableSub₂ (Momenta N) := inferInstance

end Sample

open scoped Sample

/-! ### Changes of variables -/

namespace HasIntegral

variable {U V : Type} [MeasureSpace U] [MeasureSpace V] [SFinite (volume : Measure U)]
  [SFinite (volume : Measure V)]

/-- We may substitute for the second variable, in a way that depends on the first. -/
theorem fibres {f : U × V → ℝ} (h : HasIntegral f c) {g : U → V → V}
    (hg : ∀ x, MeasurePreserving (g x)) (m : Measurable fun z : U × V => g z.1 z.2 := by fun_prop) :
    HasIntegral (fun z : U × V => f (z.1, g z.1 z.2)) c :=
  h.map ((MeasurePreserving.id _).skew_product m (.of_forall fun x => (hg x).map_eq))

theorem swap {f : U × V → ℝ} (h : HasIntegral f c) :
    HasIntegral (fun z : V × U => f (z.2, z.1)) c :=
  h.map Measure.measurePreserving_swap

/-- Shifts the momenta of the electrons by a function of the other variables. -/
theorem shift {f : Momenta N × V → ℝ} (h : HasIntegral f c) (v : V → Momenta N)
    (hv : Measurable v := by fun_prop) : HasIntegral (fun z : _ × V => f (z.1 + v z.2, z.2)) c :=
  (h.swap.fibres fun z => measurePreserving_add_right _ (v z)).swap

/-- Substitutes `u x - q` for the last variable `q`. -/
theorem mirror {f : U × Space → ℝ} (h : HasIntegral f c) (u : U → Space)
    (hu : Measurable u := by fun_prop) :
    HasIntegral (fun z : U × Space => f (z.1, u z.1 - z.2)) c :=
  h.fibres fun k => Measure.measurePreserving_sub_left _ (u k)

variable {f : U × Space × Space → ℝ} (h : HasIntegral f c)
include h

/-- Swaps the last two of three variables. -/
theorem flip : HasIntegral (fun z : U × _ × _ => f (z.1, z.2.2, z.2.1)) c :=
  h.fibres fun _ => Measure.measurePreserving_swap

/-- Substitutes `u - p` for the third variable `p`, where `u` may depend on the other two. -/
theorem reflect (u : U × Space → Space) (hu : Measurable u := by fun_prop) :
    HasIntegral (fun z : U × _ × _ => f (z.1, z.2.1, u (z.1, z.2.1) - z.2.2)) c :=
  ((h.map volume_preserving_prodAssoc).mirror u).map volume_preserving_prodAssoc.symm

/-- Substitutes `u + p` for the third variable `p`, where `u` may depend on the other two. -/
theorem slide (u : U × Space → Space) (hu : Measurable u := by fun_prop) :
    HasIntegral (fun z : U × _ × _ => f (z.1, z.2.1, u (z.1, z.2.1) + z.2.2)) c := by
  simpa using (h.reflect u).reflect 0

end HasIntegral

/-! ### Samples and their means -/

/-- Electrons whose species, such as their spins, are in `ι`. We will choose the norm of `ψ` so that
all means are per volume `(2 π) ^ 3`. -/
structure Sample (ι : Type) where
  /-- The number of electrons. -/
  N : ℕ
  /-- The species of each. -/
  species : Fin N → ι
  /-- The wave function, in momentum space. -/
  ψ : 𝓢(Momenta N, ℂ)
  antisymm {i j} : i ≠ j → species i = species j → ∀ k, ψ (k ∘ Equiv.swap i j) = -ψ k

namespace Sample

/-- The change in all the momenta when the electron `i` gains `q`. -/
def push (i : Fin N) (q : Space) : Momenta N := fun j => if i = j then q else 0

section Push

variable (i : Fin N) (p q : Space)

@[simp] theorem push_apply (j : Fin N) : push i q j = if i = j then q else 0 := rfl

@[simp] theorem push_add : push i (p + q) = push i p + push i q := funext (by simp [ite_add_ite])

@[simp] theorem push_neg : push i (-q) = -push i q := funext (by simp [neg_ite])

@[simp] theorem push_sub : push i (p - q) = push i p - push i q := by simp [sub_eq_add_neg]

theorem update_eq_push (k : Momenta N) : Function.update k i p = k + push i (p - k i) :=
  Function.update_eq_iff.2 ⟨by simp, fun _ ne => by simp [ne.symm]⟩

@[fun_prop]
theorem measurable_push : Measurable (push i) :=
  measurable_pi_iff.2 fun _ => .ite (.const _) measurable_id measurable_const

end Push

variable (S : Sample ι) (σ τ : ι) {i j : Fin S.N} {w : TwoBody}

@[fun_prop] theorem measurable_ψ : Measurable S.ψ := S.ψ.continuous.measurable

/-- The mean of `∑ f (k i)`. -/
def n (f : Space → ℝ) : ℝ := ∑ i, ∫ k, ‖S.ψ k‖ ^ 2 * f (k i)

/-- At `z = (k, q)`, the real part of `conj (ψ k) * ψ k'`, where `k'` has moved the momentum `q`
from the electron `i` to `j`. -/
def overlap (i j : Fin S.N) (z : Momenta S.N × Space) : ℝ :=
  ⟪S.ψ z.1, S.ψ (z.1 + (push j z.2 - push i z.2))⟫

/-- The mean of a kernel that acts on the electrons `i` and `j`. -/
def pairMean (w : TwoBody) (i j : Fin S.N) : ℝ :=
  ∫ z, S.overlap i j z * w (z.1 i) (z.1 j) (z.1 i - z.2) (z.1 j + z.2)

/-- The mean of a two-body operator, as a sum over ordered pairs. -/
def Γ (w : TwoBody) : ℝ := ∑ i, ∑ j ∈ univ.erase i, S.pairMean w i j

open Classical in
/-- The electrons of the species `σ`. -/
def members : Finset (Fin S.N) := {i | S.species i = σ}

@[simp] theorem mem_members : i ∈ S.members σ ↔ S.species i = σ := by simp [members]

/-- The part of `n` that comes from the species `σ`. -/
def nOf (f : Space → ℝ) : ℝ := ∑ i ∈ S.members σ, ∫ k, ‖S.ψ k‖ ^ 2 * f (k i)

/-- The part of `Γ` in which the first electron has the species `σ`, and the second `τ`. -/
def ΓOf (w : TwoBody) : ℝ := ∑ i ∈ S.members σ, ∑ j ∈ (S.members τ).erase i, S.pairMean w i j

theorem sum_members [Fintype ι] (f : ι → Fin S.N → ℝ) :
    ∑ σ, ∑ i ∈ S.members σ, f σ i = ∑ i, f (S.species i) i := by
  classical
  simp [members, sum_filter, sum_comm (γ := ι)]

/-- A sum over all pairs of species is one over all pairs of electrons. -/
theorem sum_ΓOf [Fintype ι] (w : ι → ι → TwoBody) :
    ∑ σ, ∑ τ, S.ΓOf σ τ (w σ τ) =
      ∑ i, ∑ j ∈ univ.erase i, S.pairMean (w (S.species i) (S.species j)) i j := by
  rw [← S.sum_members fun σ i => ∑ j ∈ univ.erase i, S.pairMean (w σ (S.species j)) i j]
  --> ⊢ ∑ σ, ∑ τ, S.ΓOf σ τ (w σ τ) = ∑ σ, ∑ i ∈ S.members σ, ∑ j ∈ univ.erase i, S.pairMean (w σ (S.species j)) i j
  exact sum_congr rfl fun σ _ =>
    sum_comm.trans (by simp only [← filter_ne, sum_filter, sum_members])

theorem Γ_const_mul (r : ℝ) (w : TwoBody) : S.Γ (fun a b c d => r * w a b c d) = r * S.Γ w := by
  simp only [Γ, pairMean, mul_left_comm _ r, integral_const_mul, mul_sum]

theorem integrable_sq : Integrable (‖S.ψ ·‖ ^ 2) := (S.ψ.memLp 2).norm.integrable_sq

/-- The number of electrons and their kinetic energy bound every mean of at most quadratic growth,
for any set of electrons. -/
theorem n_le {f : Space → ℝ} (s : Finset (Fin S.N)) (a b : ℝ) (le : ∀ k, |f k| ≤ a + b * ‖k‖ ^ 2) :
    ∑ i ∈ s, ∫ k, ‖S.ψ k‖ ^ 2 * f (k i) ≤ a * S.n 1 + b * S.n (‖·‖ ^ 2) := by
  have moment (i) : Integrable fun k => ‖S.ψ k‖ ^ 2 * ‖k i‖ ^ 2 :=
    ((S.ψ.integrable_pow_mul _ 2).mul_const (S.ψ.seminorm ℝ 0 0)).mono' (by fun_prop) <|
      .of_forall fun k => by
        --> i : Fin S.N;  k : Momenta S.N
        --> ⊢ ‖‖S.ψ k‖ ^ 2 * ‖k i‖ ^ 2‖ ≤ ‖k‖ ^ 2 * ‖S.ψ k‖ * (SchwartzMap.seminorm ℝ 0 0) S.ψ
        grw [Real.norm_of_nonneg (by positivity), norm_le_pi_norm k, ← S.ψ.norm_le_seminorm ℝ k]
        --> ⊢ ‖S.ψ k‖ ^ 2 * ‖k‖ ^ 2 ≤ ‖k‖ ^ 2 * ‖S.ψ k‖ * ‖S.ψ k‖
        linarith
  simp only [n, mul_sum, ← sum_add_distrib, Pi.one_apply, mul_one]
  --> ⊢ … ≤ ∑ x, ((a * ∫ (k : Momenta S.N), ‖S.ψ k‖ ^ 2) + b * ∫ (k : Momenta S.N), ‖S.ψ k‖ ^ 2 * ‖k x‖ ^ 2)
  grw [sum_le_sum fun _ _ => le_abs_self _, sum_le_univ_sum_of_nonneg fun _ => abs_nonneg _]
  --> ⊢ ∑ x, |∫ (k : Momenta S.N), ‖S.ψ k‖ ^ 2 * f (k x)| ≤ …
  exact sum_le_sum fun i _ => (HasIntegral.add (.const_mul ⟨S.integrable_sq, rfl⟩ a)
    (.const_mul ⟨moment i, rfl⟩ b)).abs_integral_le
    fun k => by grw [abs_mul, le, abs_sq]; /-> i : Fin S.N;  x✝ : i ∈ univ;  k : Momenta S.N  ⊢ ‖S.ψ k‖ ^ 2 * (a + b * ‖k i‖ ^ 2) ≤ a * ‖S.ψ k‖ ^ 2 + b * (‖S.ψ k‖ ^ 2 * ‖k i‖ ^ 2) -/ linarith

theorem integrable_inv_pow : Integrable fun q : Space => ((1 + ‖q‖) ^ 4)⁻¹ := by
  simpa using integrable_one_add_norm (E := Space) (r := 4) (μ := volume) (by norm_num)

/-- One integrable function of any single momentum bounds the wave function. -/
theorem exists_envelope : ∃ h : Space → ℝ, Integrable h ∧ ∀ k i, ‖S.ψ k‖ ≤ h (k i) := by
  obtain ⟨C, le⟩ : ∃ C, ∀ k, (1 + ‖k‖) ^ 4 * ‖iteratedFDeriv ℝ 0 S.ψ k‖ ≤ C :=
    ⟨_, S.ψ.one_add_le_sup_seminorm_apply (𝕜 := ℝ) (m := (4, 0)) le_rfl le_rfl⟩
  refine ⟨_, integrable_inv_pow.mul_const C, fun k i => (le_inv_mul_iff₀ (by positivity)).2 ?_⟩
  --> k : Momenta S.N;  i : Fin S.N  ⊢ (1 + ‖k i‖) ^ 4 * ‖S.ψ k‖ ≤ C
  grw [norm_le_pi_norm k, ← le k, norm_iteratedFDeriv_zero]

/-- The overlap of the state with a shifted copy is integrable over the shift `q` of one electron,
whatever happens to the others. -/
theorem integrable_inner (c : Space →ᵇ ℂ) (v : Space → Momenta S.N) (own : ∀ q, v q i = q)
    (hv : Measurable v := by fun_prop) :
    Integrable fun z : Momenta S.N × Space => ⟪c z.2 * S.ψ z.1, S.ψ (z.1 + v z.2)⟫ := by
  obtain ⟨h, int, le⟩ := S.exists_envelope
  --> h : Space → ℝ;  int : Integrable h volume;  le : ∀ (k : Momenta S.N) (i : Fin S.N), ‖S.ψ k‖ ≤ h (k i)
  have := c.continuous.measurable
  --> this : Measurable ⇑c
  refine ((HasIntegral.of_integrable ((S.ψ.integrable.norm.const_mul ‖c‖).mul_prod int)).fibres
    fun k => measurePreserving_add_left _ (k i)).integrable.mono'
    (Measurable.aestronglyMeasurable (by fun_prop)) (.of_forall fun z => ?_)
  --> z : Momenta S.N × Space
  --> ⊢ ‖⟪c z.2 * S.ψ z.1, S.ψ (z.1 + v z.2)⟫‖ ≤ ‖c‖ * ‖S.ψ (z.1, z.1 i + z.2).1‖ * h (z.1, z.1 i + z.2).2
  grw [norm_inner_le_norm, norm_mul, c.norm_coe_le_norm, le (_ + _) i]
  --> ⊢ ‖c‖ * ‖S.ψ z.1‖ * h ((z.1 + v z.2) i) ≤ ‖c‖ * ‖S.ψ (z.1, z.1 i + z.2).1‖ * h (z.1, z.1 i + z.2).2
  simp [own]

theorem integrable_overlap (ne : i ≠ j) : Integrable (S.overlap i j) :=
  (S.integrable_inner (i := j) 1 (fun q => push j q - push i q) (by simp [ne])).congr
    (.of_forall fun z => by simp [overlap])

theorem hasIntegral_pairMean (hw : IsMultiplier (onShell w)) (ne : i ≠ j) :
    HasIntegral (fun z => S.overlap i j z * w (z.1 i) (z.1 j) (z.1 i - z.2) (z.1 j + z.2))
      (S.pairMean w i j) := .of_integrable <| by
  --> ⊢ Integrable (fun z => S.overlap i j z * w (z.1 i) (z.1 j) (z.1 i - z.2) (z.1 j + z.2)) volume
  simpa [onShell] using
    (hw.comp fun z : Momenta S.N × Space => (z.1 j, z.1 i - z.2, z.1 j + z.2)).integrable
      (S.integrable_overlap ne)

/-! ### Symmetries -/

section Symmetries

variable (hw : IsMultiplier (onShell w))
include hw

/-- The order of the two electrons doesn't matter. -/
theorem ΓOf_swap : S.ΓOf τ σ (fun a b c d => w b a d c) = S.ΓOf σ τ w :=
  (sum_comm' (by grind)).trans <| sum_congr rfl fun i _ => sum_congr rfl fun j hj =>
    (((S.hasIntegral_pairMean hw (ne_of_mem_erase hj).symm).mirror 0).congr
      (fun z => by simp [-Complex.inner, overlap, neg_add_eq_sub, ← sub_eq_add_neg]) rfl).eq

/-- The two-body density matrix is Hermitian, for any two sets of electrons. -/
theorem Γ_comm (s t : Finset (Fin S.N)) :
    ∑ i ∈ s, ∑ j ∈ t.erase i, S.pairMean (fun a b c d => w c d a b) i j =
      ∑ i ∈ s, ∑ j ∈ t.erase i, S.pairMean w i j :=
  sum_congr rfl fun i _ => sum_congr rfl fun j hj =>
    have ne := (ne_of_mem_erase hj).symm
    ((((S.hasIntegral_pairMean hw ne).mirror 0).shift fun q => push j q - push i q).congr
      (fun z => by simp [-Complex.inner, overlap, ne, ne.symm, real_inner_comm (S.ψ z.1), add_assoc,
        sub_eq_add_neg]) rfl).eq

/-- Within one species, exchanging the two incoming electrons changes the sign. -/
theorem ΓOf_exchange : S.ΓOf σ σ (fun a b c d => w a b d c) = -S.ΓOf σ σ w := by
  simp only [ΓOf, ← sum_neg_distrib]
  --> ⊢ ∑ i ∈ S.members σ, ∑ j ∈ (S.members σ).erase i, S.pairMean (fun a b c d => w a b d c) i j = ∑ x ∈ S.members σ, ∑ x_1 ∈ (S.members σ).erase x, -S.pairMean w x x_1
  refine sum_congr rfl fun i hi => sum_congr rfl fun j hj => ?_
  --> i : Fin S.N;  hi : i ∈ S.members σ;  j : Fin S.N;  hj : j ∈ (S.members σ).erase i
  --> ⊢ S.pairMean (fun a b c d => w a b d c) i j = -S.pairMean w i j
  have ne := (ne_of_mem_erase hj).symm
  --> ne : i ≠ j
  refine ((((S.hasIntegral_pairMean hw ne).mirror fun k => k i - k j).const_mul (-1)).congr
    (fun z => ?_) (by simp)).eq
  --> z : Momenta S.N × Space
  --> ⊢ S.overlap i j z * (fun a b c d => w a b d c) (z.1 i) (z.1 j) (z.1 i - z.2) (z.1 j + z.2) = -1 * (S.overlap i j (z.1, z.1 i - z.1 j - z.2) * w ((z.1, z.1 i - z.1 j - z.2).1 i) ((z.1, z.1 i - z.1 j - z.2).1 j) ((z.1, z.1 i - z.1 j - z.2).1 i - (z.1, z.1 i - z.1 j - z.2).2) ((z.1, z.1 i - z.1 j - z.2).1 j + (z.1, z.1 i - z.1 j - z.2).2))
  rw [neg_one_mul, ← neg_mul, overlap, overlap, ← inner_neg_right, ← S.antisymm ne (by simp_all)]
  --> ⊢ ⟪S.ψ z.1, S.ψ (z.1 + (push j z.2 - push i z.2))⟫ * … = ⟪S.ψ (z.1, z.1 i - z.1 j - z.2).1, S.ψ (((z.1, z.1 i - z.1 j - z.2).1 + (push j (z.1, z.1 i - z.1 j - z.2).2 - push i (z.1, z.1 i - z.1 j - z.2).2)) ∘ ⇑(Equiv.swap i j))⟫ * …
  refine congrArg₂ (⟪_, S.ψ ·⟫ * ·) (funext fun l => ?_) (congrArg₂ _ (by module) (by module))
  --> l : Fin S.N  ⊢ (z.1 + (push j z.2 - push i z.2)) l = … l
  by_cases l = i <;> by_cases l = j <;> simp_all [push, Equiv.swap_apply_def, eq_comm] <;> abel

end Symmetries

/-! ### Densities -/

/-- `L` integrates the bounded functions against `γ`. -/
def HasDensity {V : Type} [MeasureSpace V] (L : (V → ℝ) → ℝ) (γ : V → ℝ) : Prop :=
  Measurable γ ∧ ∀ ⦃f⦄, IsMultiplier f → HasIntegral (fun x => γ x * f x) (L f)

theorem integral_withDensity_ofReal {X : Type} [MeasurableSpace X] {μ : Measure X} {h : X → ℝ}
    (hh : AEMeasurable h μ) (f : X → ℝ) :
    ∫ x, f x ∂μ.withDensity (.ofReal <| h ·) = ∫ x, max (h x) 0 * f x ∂μ :=
  integral_withDensity_eq_integral_toReal_smul₀ hh.ennreal_ofReal (by simp) f

/-- The positive part of a density still has a density after a map that respects null sets. -/
theorem exists_marginal {X V : Type} [MeasureSpace X] [MeasureSpace V]
    [SigmaFinite (volume : Measure V)] {π : X → V} {h : X → ℝ} (hh : Integrable h)
    (hπ : QuasiMeasurePreserving π) :
    ∃ γ ≥ 0, HasDensity (fun f => ∫ x, max (h x) 0 * f (π x)) γ := by
  have := isFiniteMeasure_withDensity_ofReal hh.2
  --> this : IsFiniteMeasure (volume.withDensity fun x => ENNReal.ofReal (h x))
  refine ⟨fun y => (((volume.withDensity (.ofReal <| h ·)).map π).rnDeriv volume y).toReal,
    fun _ => ENNReal.toReal_nonneg, by fun_prop,
    fun f hf => ⟨hf.integrable Measure.integrable_toReal_rnDeriv, ?_⟩⟩
  --> f : V → ℝ;  hf : IsMultiplier f
  --> ⊢ ∫ (x : V), (fun y => ((Measure.map π (volume.withDensity fun x => ENNReal.ofReal (h x))).rnDeriv volume y).toReal) x * f x = … f
  rw [integral_toReal_rnDeriv_mul (hπ.mono_left (withDensity_absolutelyContinuous ..)).2,
    integral_map hπ.1.aemeasurable hf.measurable.aestronglyMeasurable,
    integral_withDensity_ofReal hh.aemeasurable]

/-- Each species has a momentum distribution. -/
theorem exists_density_n : ∃ γ ≥ 0, HasDensity (S.nOf σ) γ := by
  choose γ pos m h using fun i =>
    exists_marginal S.integrable_sq (Measure.quasiMeasurePreserving_eval _ i)
  --> γ : Fin S.N → Space → ℝ;  pos : ∀ (i : Fin S.N), γ i ≥ 0;  m : ∀ (i : Fin S.N), Measurable (γ i)
  --> h : ∀ (i : Fin S.N) ⦃f : Space → ℝ⦄, IsMultiplier f → HasIntegral (fun x => γ i x * f x) ((fun f => ∫ (x : Momenta S.N), max (‖S.ψ x‖ ^ 2) 0 * f (Function.eval i x)) f)
  exact ⟨(∑ i ∈ S.members σ, γ i ·), fun _ => sum_nonneg fun i _ => pos i _, by fun_prop,
    fun f hf => (HasIntegral.sum fun i _ => h i hf).congr (fun _ => sum_mul ..) (by simp [nOf])⟩

/-- The two-body means of a sample come from an integrable density matrix. -/
theorem exists_density_Γ :
    ∃ γ, HasDensity (fun f : Triple → ℝ => S.ΓOf σ τ fun _ b c d => f (b, c, d)) γ := by
  have each (i j) (hj : j ∈ (S.members τ).erase i) :
      ∃ γ, HasDensity (fun f : Triple → ℝ => S.pairMean (fun _ b c d => f (b, c, d)) i j) γ := by
    have ne := (ne_of_mem_erase hj).symm
    -- The three momenta of the pair are a linear function that is onto, so it respects null sets.
    --> ne : i ≠ j
    let k (i) : Momenta S.N × Space →ₗ[ℝ] Space := .proj i ∘ₗ .fst ..
    let π := (k j).prod ((k i - .snd ..).prod (k j + .snd ..))
    obtain ⟨_, -, eq⟩ := π.exists_map_addHaar_eq_smul_addHaar (volume.prod volume) volume
      fun (b, c, d) => ⟨(push i (c + (d - b)) + push j b, d - b), by simp [π, k, ne, ne.symm]⟩
    --> w✝ : ENNReal;  eq : Measure.map (⇑π) (volume.prod volume) = w✝ • volume
    have hπ : QuasiMeasurePreserving π :=
      ⟨π.continuous_of_finiteDimensional.measurable, eq ▸ Measure.smul_absolutelyContinuous⟩
    -- Push the positive and the negative part of the overlap forward separately.
    have int := S.integrable_overlap ne
    --> int : Integrable (S.overlap i j) volume
    obtain ⟨γ, -, m, h⟩ := exists_marginal int hπ
    --> γ : Space × Space × Space → ℝ;  m : Measurable γ
    --> h : ∀ ⦃f : Space × Space × Space → ℝ⦄, IsMultiplier f → HasIntegral (fun x => γ x * f x) ((fun f => ∫ (x : Momenta S.N × Space), max (S.overlap i j x) 0 * f (π x)) f)
    obtain ⟨γ', -, m', h'⟩ := exists_marginal int.neg hπ
    --> γ' : Space × Space × Space → ℝ;  m' : Measurable γ'
    --> h' : ∀ ⦃f : Space × Space × Space → ℝ⦄, IsMultiplier f → HasIntegral (fun x => γ' x * f x) ((fun f => ∫ (x : Momenta S.N × Space), max ((-S.overlap i j) x) 0 * f (π x)) f)
    refine ⟨_, m.sub m', fun f hf => ((h hf).sub (h' hf)).congr (fun _ => sub_mul ..) ?_⟩
    --> f : Triple → ℝ;  hf : IsMultiplier f
    --> ⊢ … f = (fun f => ∫ (x : Momenta S.N × Space), max (S.overlap i j x) 0 * f (π x)) f - (fun f => ∫ (x : Momenta S.N × Space), max ((-S.overlap i j) x) 0 * f (π x)) f
    have part {h} (int : Integrable h) := (hf.comp π hπ.1).integrable int.pos_part
    --> part : ∀ {h : Momenta S.N × Space → ℝ}, Integrable h volume → Integrable (fun x => max (h x) 0 * f (π x)) volume
    simp only [← integral_sub (part int) (part int.neg), ← sub_mul]
    --> ⊢ … = ∫ (a : Momenta S.N × Space), (max (S.overlap i j a) 0 - max ((-S.overlap i j) a) 0) * f (π a)
    simp only [Pi.neg_apply, max_zero_sub_max_neg_zero_eq_self]
    --> ⊢ S.pairMean (fun x b c d => f (b, c, d)) i j = ∫ (a : Momenta S.N × Space), S.overlap i j a * f (π a)
    rfl
  --> each : ∀ (i j : Fin S.N), j ∈ (S.members τ).erase i → ∃ γ, HasDensity (fun f => S.pairMean (fun x b c d => f (b, c, d)) i j) γ
  choose! γ m h using each
  --> γ : Fin S.N → Fin S.N → Triple → ℝ
  --> m : ∀ (i j : Fin S.N), j ∈ (S.members τ).erase i → Measurable (γ i j)
  --> h : ∀ (i j : Fin S.N), j ∈ (S.members τ).erase i → ∀ ⦃f : Triple → ℝ⦄, IsMultiplier f → HasIntegral (fun x => γ i j x * f x) ((fun f => S.pairMean (fun x b c d => f (b, c, d)) i j) f)
  exact ⟨_, (S.members σ).measurable_sum fun i _ => Finset.measurable_sum _ (m i), fun f hf =>
    (HasIntegral.sum fun i _ => .sum fun j hj => h i j hj hf).congr (by simp [sum_mul]) rfl⟩

/-- The mean of a bounded kernel is its integral against the density matrix. -/
theorem HasDensity.hasIntegral {S : Sample ι} {σ τ} {γ : Triple → ℝ}
    (h : HasDensity (fun f => S.ΓOf σ τ fun _ b c d => f (b, c, d)) γ)
    (hw : IsMultiplier (onShell w)) : HasIntegral (fun k => γ k * onShell w k) (S.ΓOf σ τ w) :=
  (h.2 hw).congr (fun _ => rfl) (by simp [ΓOf, pairMean, onShell])

end Sample

end Jellium

end

end Jellium.Lower.Sample.Basic

section Jellium.Lower.Sample.Squares

/-!
# Two squares for the potential energy

The potential is not a decaying kernel, so we replace it by such kernels before we take any limit.

* The *pair square*: a repulsion `u` is at least `T + T† - T† (1 / u) T`, for any operator `T`.
* The *plasmon square*: if `M` is Hermitian and `B` anti-Hermitian, then `M² ≥ [M, B] - B† B`. For
  a wave `M` of the density and a one-body operator `B`, the commutator is a one-body operator too.

The first suits the part of the potential that is positive in space, and can follow Brueckner's
ladder. The second is an uncertainty principle, and suits the part that is positive in momentum.

## Main statements

* `Sample.Γ_le_transfer` and `Sample.plasmonSquare_le` are the two inequalities.
* `SquaresLE` records what they imply for a state of low energy, in a form that survives the limit.
-/

open Finset MeasureTheory Real
open scoped BoundedContinuousFunction ComplexConjugate FourierTransform RealInnerProductSpace
open scoped Shortcuts

noncomputable section

namespace Jellium

attribute [-simp] Complex.inner Complex.real_smul

variable {ι : Type} {a e f ρ : Space → ℝ} {v w : TwoBody}

/-- The mean of a kernel for two electrons, if their momenta `P ± p` have the amplitude `f p`. -/
def pairForm (w : TwoBody) (P : Space) (f : Space → ℝ) : ℝ :=
  ∫ z : Space × Space, f z.1 * f z.2 * w (P + z.1) (P - z.1) (P + z.2) (P - z.2)

/-- At each total momentum, the kernel `w` is at most `T + T† - T† ρ T`, where `T` takes `f` to `φ`,
and `ρ` is a function of the separation. Then `w` lies below every repulsion `u > 0` with
`1 / u ≤ ρ`. -/
structure IsPairSquare (ρ : Space → ℝ) (w : TwoBody) : Prop where
  isKernel : IsKernel w
  continuous : Continuous (onShell w)
  le P {f} : Integrable f →
    ∃ φ c, Decays φ ∧ pairForm w P f ≤ 2 * (∫ p, f p * φ p) - c ∧
      HasIntegral (fun r => ρ r * ‖hat (φ ·) r‖ ^ 2) ((2 * π) ^ 3 * c)

/-- The lower bound on the mean of `∫ e(q)² |ρ_q|²` that we get from the current
`∫ B (k, k') c†(k) c(k')`, if the state has the means `n` and `Γ`. It is their commutator, less the
square of the current. -/
def plasmonSquare (n : (Space → ℝ) → ℝ) (Γ : TwoBody → ℝ) (e : Space → ℝ) (B : Space × Space → ℝ) :
    ℝ :=
  2 * n (fun k => ∫ q, e (k - q) * B (q, k)) - n (fun k => ∫ q, B (q, k) ^ 2) -
    Γ fun k₁ k₂ k₃ k₄ => B (k₃, k₁) * B (k₂, k₄)

/-- The kinetic energy `κ k²`, plus any pair square for `ρ` and any plasmon square for `e`, has a
mean of at most `E`. This is all that we keep of the assumption that the energy is low. As `Γ`
counts each pair twice, `E` stands for twice that energy. -/
def SquaresLE (n : (Space → ℝ) → ℝ) (Γ : TwoBody → ℝ) (κ : ℝ) (ρ e : Space → ℝ) (E : ℝ) : Prop :=
  ∀ ⦃w⦄, IsPairSquare ρ w →
    ∀ ⦃B⦄, Decays B → (∀ p q, B (p, q) = -B (q, p)) →
      κ * n (‖·‖ ^ 2) + Γ w + plasmonSquare n Γ e B ≤ E

theorem SquaresLE.kinetic_le {S : Sample ι} {κ E : ℝ} (h : SquaresLE S.n S.Γ κ ρ e E) :
    κ * S.n (‖·‖ ^ 2) ≤ E := by
  have zero : IsPairSquare ρ 0 := ⟨.zero, continuous_zero,
    fun _ _ _ => ⟨0, 0, .zero, by simp [pairForm], by simp [hat], by simp [hat]⟩⟩
  simpa [plasmonSquare, Sample.n, Sample.Γ, Sample.pairMean] using h zero .zero (by simp)

namespace Sample

/-! ### Fourier transforms -/

/-- Plancherel's theorem. -/
theorem hasIntegral_inner_fourier {V : Type} [NormedAddCommGroup V] [InnerProductSpace ℝ V]
    [FiniteDimensional ℝ V] [MeasurableSpace V] [BorelSpace V] {f g : V → ℂ}
    (hf : Integrable f ∧ MemLp f 2) (hg : Integrable g ∧ MemLp g 2) :
    HasIntegral (fun k => ⟪𝓕 f k, 𝓕 g k⟫) (∫ x, ⟪f x, g x⟫) := by
  have sum {F G : Lp ℂ 2 (volume : Measure V)} {f g} (hf : F =ᵐ[volume] f) (hg : G =ᵐ[volume] g) :
      HasIntegral (fun x => ⟪f x, g x⟫) (inner ℂ F G).re :=
    ⟨(L2.integrable_inner F G).congr (hf.comp₂ (inner ℝ) hg),
      (integral_congr_ae (hf.comp₂ (inner ℝ) hg)).symm.trans
        (integral_re (𝕜 := ℂ) (L2.integrable_inner F G))⟩
  rw [(sum hf.2.coeFn_toLp hg.2.coeFn_toLp).eq, ← Lp.inner_fourier_eq]
  --> ⊢ HasIntegral (fun k => ⟪𝓕 f k, 𝓕 g k⟫) (inner ℂ (𝓕 (MemLp.toLp f ⋯)) (𝓕 (MemLp.toLp g ⋯))).re
  exact sum (fourier_toLp_ae_eq hf.1 hf.2) (fourier_toLp_ae_eq hg.1 hg.2)

theorem hasIntegral_inner_hat {g : Space → ℝ} (hf : Integrable f) (hf' : IsMultiplier f)
    (hg : Integrable g) (hg' : IsMultiplier g) :
    HasIntegral (fun r => ⟪hat (f ·) r, hat (g ·) r⟫) ((2 * π) ^ 3 * ∫ p, f p * g p) := by
  have both {f : Space → ℝ} (h : Integrable f) (h' : IsMultiplier f) :=
    And.intro (h.ofReal (𝕜 := ℂ))
      (((memLp_two_iff_integrable_sq h.1).2 (by simpa [sq] using h'.integrable h)).ofReal (K := ℂ))
  --> both : ∀ {f : Space → ℝ}, Integrable f volume → IsMultiplier f → Integrable (fun x => ↑(f x)) volume ∧ MemLp (fun x => ↑(f x)) 2 volume
  exact ((hasIntegral_inner_fourier (both hf hf') (both hg hg')).comp_smul (2 * π)⁻¹).congr
    (by simp [hat_eq_fourier]) (by simp [Complex.inner, abs_of_pos pi_pos, mul_comm (g _), field])

/-- Fubini's theorem for a bounded function. -/
theorem exists_hasIntegral_both {X : Type} [MeasureSpace X] [SFinite (volume : Measure X)]
    {b : X → ℝ} {K : Space × X → ℝ} (ha : Integrable a) (hb : Integrable b) (hK : IsMultiplier K) :
    ∃ c, HasIntegral (fun q => a q * ∫ x, b x * K (q, x)) c ∧
      HasIntegral (fun x => b x * ∫ q, a q * K (q, x)) c :=
  have h := HasIntegral.of_integrable (hK.integrable (ha.mul_prod hb))
  ⟨_, h.fubini.congr (by simp [mul_assoc, integral_const_mul]) rfl,
    h.swap.fubini.congr (by simp [mul_comm _ (b _), mul_assoc, integral_const_mul]) rfl⟩

theorem inner_fourierWave_mul (z : ℂ) (q r : Space) :
    ⟪z, fourierWave q r * z⟫ = ‖z‖ ^ 2 * cos ⟪q, r⟫ := by
  rw [Complex.inner, mul_assoc, Complex.mul_conj', ← Complex.ofReal_pow, Complex.re_mul_ofReal,
    fourierWave, Complex.exp_ofReal_mul_I_re, cos_neg, mul_comm]

/-! ### The pair square -/

theorem hasIntegral_pairForm (hw : IsMultiplier (onShell w)) (P : Space) (hf : Integrable f) :
    HasIntegral (fun z : Space × Space => f z.1 * f z.2 * w (P + z.1) (P - z.1) (P + z.2) (P - z.2))
      (pairForm w P f) :=
  .of_integrable <| IsMultiplier.integrable
    (by simpa [onShell] using hw.comp fun z : _ × _ => (P - z.1, P + z.2, P - z.2)) (hf.mul_prod hf)

/-- The kernel of a potential. -/
abbrev transfer (a : Space → ℝ) : TwoBody := fun k₁ _ k₃ _ => a (k₁ - k₃)

/-- For two electrons, a kernel that depends only on the transfer is a potential in their
separation. -/
theorem hasIntegral_potential (ha : Decays a) (P : Space) (hf : Integrable f)
    (hf' : IsMultiplier f) :
    HasIntegral (fun r => ‖hat (f ·) r‖ ^ 2 * cosTransform a r)
      ((2 * π) ^ 3 * pairForm (transfer a) P f) := by
  -- A shift of the momentum is a plane wave in space, so Plancherel's theorem gives the claim for
  -- one transfer.
  have shifted (q r) : hat (fun p => f (p - q)) r = fourierWave q r * hat (f ·) r := by
    rw [hat, ← integral_add_left_eq_self _ q]
    --> ⊢ ∫ (x : Space), fourierWave r (q + x) * ↑(f (q + x - q)) ∂volume = fourierWave q r * hat (fun x => ↑(f x)) r
    simp [fourierWave_add, mul_assoc, integral_const_mul, hat, fourierWave_comm q]
  have each (q) := hasIntegral_inner_hat hf hf' (hf.comp_sub_right q) (hf'.comp (· - q))
  --> each : ∀ (q : Space), HasIntegral (fun r => ⟪hat (fun x => ↑(f x)) r, hat (fun x => ↑(f (x - q))) r⟫) ((2 * π) ^ 3 * ∫ (p : Space), f p * f (p - q))
  simp only [shifted, inner_fourierWave_mul] at each
  -- Integrate that over the transfers.
  --> each : ∀ (q : Space), HasIntegral (fun r => ‖hat (fun x => ↑(f x)) r‖ ^ 2 * cos ⟪q, r⟫) …
  obtain ⟨c, first, second⟩ :=
    exists_hasIntegral_both (K := fun z : _ × Space => cos ⟪z.1, z.2⟫) (b := (‖hat (f ·) ·‖ ^ 2))
      ha.integrable (by simpa using (each 0).integrable) ⟨by fun_prop, 1, fun _ => abs_cos_le_one _⟩
  --> c : ℝ
  --> first : HasIntegral (fun q => a q * ∫ (x : Space), ‖hat (fun x => ↑(f x)) x‖ ^ 2 * cos ⟪(q, x).1, (q, x).2⟫) c
  --> second : HasIntegral (fun x => ‖hat (fun x => ↑(f x)) x‖ ^ 2 * ∫ (q : Space), a q * cos ⟪(q, x).1, (q, x).2⟫) c
  refine second.congr (fun _ => rfl)
    (.trans ((((hasIntegral_pairForm (w := transfer a) (ha.isMultiplier.comp _) P hf).mirror
      id).swap.fubini.const_mul _).congr (fun q => ?_) rfl).eq.symm first.eq)
  --> q : Space  ⊢ (long)
  simp [(each q).eq, transfer, integral_mul_const, field]

variable (S : Sample ι)

/-- An inequality for two electrons holds for every pair in the sample. -/
theorem Γ_mono (hv : IsMultiplier (onShell v)) (hw : IsMultiplier (onShell w))
    (le : ∀ P f, Integrable f → IsMultiplier f → pairForm v P f ≤ pairForm w P f) :
    S.Γ v ≤ S.Γ w := by
  obtain ⟨g, pos, total⟩ : ∃ g : Space → ℝ, 0 ≤ g ∧ HasIntegral g 1 :=
    have ⟨_, _, unit, _⟩ := exists_decays_normalised
    ⟨_, fun _ => mul_self_nonneg _, .of_ne_zero unit one_ne_zero⟩
  obtain ⟨h, int, small⟩ := S.exists_envelope
  --> h : Space → ℝ;  int : Integrable h volume
  --> small : ∀ (k : Momenta S.N) (i : Fin S.N), ‖S.ψ k‖ ≤ h (k i)
  refine sum_le_sum fun i _ => sum_le_sum fun j ne => ?_
  --> i : Fin S.N;  x✝ : i ∈ univ;  j : Fin S.N;  ne : j ∈ univ.erase i
  --> ⊢ S.pairMean v i j ≤ S.pairMean w i j
  replace ne : j ≠ i := by simpa using ne
  -- Fix the other electrons and the pair's total momentum. That leaves a state `F` of the pair.
  let c (k : Momenta S.N) := (2⁻¹ : ℝ) • (k i - k j)
  let F (k p) := S.ψ (k + (push i (p - c k) - push j (p - c k)))
  have part (L : ℂ →L[ℝ] ℝ) (k) : Integrable (L <| F k ·) ∧ IsMultiplier (L <| F k ·) :=
    ⟨L.integrable_comp (((int.comp_add_left (k i)).comp_sub_right (c k)).mono'
        (Measurable.aestronglyMeasurable (by fun_prop))
        (.of_forall fun _ => (small _ i).trans (by simp [ne]))),
      by fun_prop, _, fun _ => L.le_opNorm_of_le (S.ψ.norm_le_seminorm ℝ _)⟩
  -- The mean is an average of the form over the real and imaginary parts of such states.
  have slices {w} (hw : IsMultiplier (onShell w)) : HasIntegral
      (fun k => g (c k) * (pairForm w (k i - c k) (Complex.reCLM <| F k ·) +
        pairForm w (k i - c k) (Complex.imCLM <| F k ·))) (S.pairMean w i j) := by
    have whole :=
      ((S.hasIntegral_pairMean hw ne.symm).prod total).map volume_preserving_prodAssoc.symm
    --> whole : HasIntegral (fun x => S.overlap i j (MeasurableEquiv.prodAssoc.symm x).1 * w ((MeasurableEquiv.prodAssoc.symm x).1.1 i) ((MeasurableEquiv.prodAssoc.symm x).1.1 j) ((MeasurableEquiv.prodAssoc.symm x).1.1 i - (MeasurableEquiv.prodAssoc.symm x).1.2) ((MeasurableEquiv.prodAssoc.symm x).1.1 j + (MeasurableEquiv.prodAssoc.symm x).1.2) * g (MeasurableEquiv.prodAssoc.symm x).2) (S.pairMean w i j * 1)
    have moved := ((whole.reflect (c ·.1)).shift fun z => push i z.2 - push j z.2).slide (-c ·.1)
    refine (moved.flip.reflect (·.2)).fubini.congr
      (fun k => ((((hasIntegral_pairForm hw _ (part _ k).1).add
        (hasIntegral_pairForm hw _ (part _ k).1)).const_mul _).congr (fun z => ?_) rfl).eq.symm)
      (mul_one _).symm
    --> k : Momenta S.N;  z : Space × Space  ⊢ (long)
    have inner (x y : ℂ) : x.reCLM * y.reCLM + x.imCLM * y.imCLM = ⟪x, y⟫ := by
      simp [Complex.inner, mul_comm]
    rw [← add_mul, inner, mul_comm (g _)]
    simp [MeasurableEquiv.prodAssoc, overlap, F, ne, ne.symm]
    refine congrArg₂ (· * g ·)
      (congrArg₂ _ (congrArg₂ (⟪S.ψ ·, S.ψ ·⟫) (by module) (by module)) ?_) ?_
    --> ⊢ w (k i + (-c k + z.1)) (k j + (-z.1 + c k)) (k i + (-c k + z.1) - (z.1 - z.2)) (k j + (-z.1 + c k) + (z.1 - z.2)) = w (k i - c k + z.1) (k i - c k - z.1) (k i - c k + z.2) (k i - c k - z.2)
    · congr 1 <;> module
    --> ⊢ c (k + (-push i (c k) + push i z.1 - (-push j (c k) + push j z.1))) - (-c k + z.1) = c k
    · simp [c, ne, ne.symm]
      --> ⊢ 2⁻¹ • (k i + (-(2⁻¹ • (k i - k j)) + z.1) - (k j + (-z.1 + 2⁻¹ • (k i - k j)))) - (-(2⁻¹ • (k i - k j)) + z.1) = 2⁻¹ • (k i - k j)
      module
  exact (slices hv).le (slices hw) fun k => mul_le_mul_of_nonneg_left
    (add_le_add ((part ..).elim (le _ _)) ((part ..).elim (le _ _))) (pos _)

/-- **The pair square**, which is (3) in the paper on parquet squares. -/
theorem Γ_le_transfer (hw : IsPairSquare ρ w) (ha : Decays a)
    (inverse : ∀ r, 0 < cosTransform a r ∧ 1 ≤ cosTransform a r * ρ r) :
    S.Γ w ≤ S.Γ (transfer a) := by
  refine S.Γ_mono hw.isKernel.isMultiplier (ha.isMultiplier.comp _) fun P f hf hf' => ?_
  -- At each total momentum `P`, we complete a square at each distance `r`.
  --> P : Space;  f : Space → ℝ;  hf : Integrable f volume;  hf' : IsMultiplier f
  --> ⊢ pairForm w P f ≤ pairForm (transfer a) P f
  obtain ⟨φ, c, hφ, le, sum⟩ := hw.le P hf
  --> φ : Space → ℝ;  c : ℝ;  hφ : Decays φ;  le : pairForm w P f ≤ (2 * ∫ (p : Space), f p * φ p) - c
  --> sum : HasIntegral (fun r => ρ r * ‖hat (fun x => ↑(φ x)) r‖ ^ 2) ((2 * π) ^ 3 * c)
  have square := ((hasIntegral_inner_hat hf hf' hφ.integrable hφ.isMultiplier).const_mul 2).le
    ((hasIntegral_potential ha P hf hf').add sum) fun r => by
      --> r : Space
      --> ⊢ 2 * ⟪hat (fun x => ↑(f x)) r, hat (fun x => ↑(φ x)) r⟫ ≤ ‖hat (fun x => ↑(f x)) r‖ ^ 2 * cosTransform a r + ρ r * ‖hat (fun x => ↑(φ x)) r‖ ^ 2
      grw [real_inner_le_norm, ← mul_assoc, two_mul_le_add_mul_sq (inverse r).1,
        (inv_le_iff_one_le_mul₀' (inverse r).1).2 (inverse r).2, mul_comm]
  --> square : 2 * ((2 * π) ^ 3 * ∫ (p : Space), f p * φ p) ≤ (2 * π) ^ 3 * pairForm (transfer a) P f + (2 * π) ^ 3 * c
  exact le.trans (le_of_mul_le_mul_left (by linarith) (pow_pos two_pi_pos 3))

/-! ### The plasmon square -/

/-- The part of a one-body operator that takes away the momentum `q`, applied to the state. -/
def scattered (B : Space × Space → ℝ) (z : Momenta S.N × Space) : ℂ :=
  ∑ i, B (z.1 i, z.1 i + z.2) • S.ψ (z.1 + push i z.2)

variable {A B : Space × Space → ℝ}

/-- The product of two one-body operators at equal transfers has a one-body and a two-body term. -/
theorem hasIntegral_scattered (hB : Decays B) (hA : IsMultiplier A) :
    HasIntegral (fun z => ⟪S.scattered B z, S.scattered A z⟫)
      (S.n (fun k => ∫ q, A (q, k) * B (q, k)) + S.Γ fun a b c d => B (c, a) * A (b, d)) := by
  obtain ⟨g, hg, le⟩ := (hA.mul hB).swap.exists_le
  --> g : Space → ℝ;  hg : Decays g
  --> le : ∀ (x y : Space), |A ((x, y).2, (x, y).1) * B ((x, y).2, (x, y).1)| ≤ g y
  have := (hA.mul hB).measurable
  -- Both operators act on the electron `i`, or the second acts on another.
  --> this : Measurable fun x => A x * B x
  have own (i) : HasIntegral
      (fun z : Momenta S.N × Space => ‖S.ψ z.1‖ ^ 2 * (fun k => A k * B k) (z.2, z.1 i)) _ :=
    .of_integrable <| (S.integrable_sq.mul_prod hg.integrable).mono'
      (Measurable.mul (by fun_prop) (this.comp (by fun_prop))).aestronglyMeasurable
      (.of_forall fun _ => norm_mul_le_of_le (by simp) (le ..))
  --> own : ∀ (i : Fin S.N), HasIntegral (fun z => ‖S.ψ z.1‖ ^ 2 * (fun k => A k * B k) (z.2, z.1 i)) (∫ (x : Momenta S.N × Space), ‖S.ψ x.1‖ ^ 2 * (fun k => A k * B k) (x.2, x.1 i))
  have other (i j) (hj : j ∈ univ.erase i) :=
    S.hasIntegral_pairMean (w := fun a b c d => B (c, a) * A (b, d))
      ((hB.isMultiplier.comp _).mul' (hA.comp _)) (ne_of_mem_erase hj).symm
  --> other : ∀ (i j : Fin S.N), j ∈ univ.erase i → HasIntegral (fun z => S.overlap i j z * (B (z.1 i - z.2, z.1 i) * A (z.1 j, z.1 j + z.2))) (S.pairMean (fun a b c d => B (c, a) * A (b, d)) i j)
  simp only [n, Γ, ← sum_add_distrib, scattered, sum_inner]
  --> ⊢ HasIntegral (fun z => ∑ i, ⟪B (z.1 i, z.1 i + z.2) • S.ψ (z.1 + push i z.2), ∑ i, A (z.1 i, z.1 i + z.2) • S.ψ (z.1 + push i z.2)⟫) (∑ x, ((∫ (k : Momenta S.N), ‖S.ψ k‖ ^ 2 * ∫ (q : Space), A (q, k x) * B (q, k x)) + ∑ j ∈ univ.erase x, S.pairMean (fun a b c d => B (c, a) * A (b, d)) x j))
  refine .total fun i => ((((own i).mirror (· i)).add (.sum (other i))).shift (push i)).congr
    (fun z => ?_) (by simp only [← (own i).fubini.eq, integral_const_mul])
  --> i : Fin S.N;  z : Momenta S.N × Space  ⊢ (long)
  rw [inner_sum, ← add_sum_erase _ _ (mem_univ i)]
  simp only [real_inner_smul_left, real_inner_smul_right]
  refine congrArg₂ _ (by simp; ring) (sum_congr rfl fun j hj => ?_)
  --> j : Fin S.N;  hj : j ∈ univ.erase i
  --> ⊢ A (z.1 j, z.1 j + z.2) * (B (z.1 i, z.1 i + z.2) * ⟪S.ψ (z.1 + push i z.2), S.ψ (z.1 + push j z.2)⟫) = S.overlap i j (z.1 + push i z.2, z.2) * (B ((z.1 + push i z.2) i - z.2, (z.1 + push i z.2) i) * A ((z.1 + push i z.2) j, (z.1 + push i z.2) j + z.2))
  simp [overlap, (ne_of_mem_erase hj).symm]
  --> ⊢ … = ⟪S.ψ (z.1 + push i z.2), S.ψ (z.1 + push j z.2)⟫ * (B (z.1 i, z.1 i + z.2) * A (z.1 j, z.1 j + z.2))
  ring

/-- **The plasmon square**, if the density has the fluctuations `s` about a background `c`. This is
(2) in the paper on parquet squares. -/
theorem plasmonSquare_le (hB : Decays B) (odd : ∀ p q, B (p, q) = -B (q, p)) (he : IsMultiplier e)
    (even : ∀ q, e (-q) = e q) (le : ∀ q, e q ^ 2 ≤ a q) (c : Space →ᵇ ℂ)
    (real : ∀ q, c (-q) = conj (c q)) {s : Space → ℝ} {V : ℝ}
    (hs : ∀ q, HasIntegral (fun k => ‖S.scattered 1 (k, q) - c q * S.ψ k‖ ^ 2) (s q))
    (total : HasIntegral (fun q => a q * s q) V) : plasmonSquare S.n S.Γ e B ≤ V := by
  obtain ⟨int, rfl⟩ := total
  -- Since `B` is odd, the cross term has no two-body part, and none from the background.
  --> int : Integrable (fun q => a q * s q) volume  ⊢ plasmonSquare S.n S.Γ e B ≤ ∫ (x : Space), a x * s x
  have commute : S.Γ _ = S.Γ _ := S.Γ_comm (w := fun a b c d => B (c, a) * e (d - b))
    ((hB.isMultiplier.comp _).mul' (he.comp _)) _ _
  --> commute : (S.Γ fun a b c d => B (a, c) * e (b - d)) = S.Γ fun a b c d => B (c, a) * e (d - b)
  rw [show (fun a b c d => B (a, c) * e (b - d)) = fun a b c d => -1 * (B (c, a) * e (d - b)) by
    ext; rw [odd, ← even]; simp, Γ_const_mul] at commute
  --> commute : (-1 * S.Γ fun a b c d => B (c, a) * e (d - b)) = S.Γ fun a b c d => B (c, a) * e (d - b)
  have background (i : Fin S.N) : HasIntegral _ 0 :=
    have h := HasIntegral.of_integrable <| IsMultiplier.integrable
      ((he.comp Prod.snd).mul' (hB.isMultiplier.comp fun z : Momenta _ × _ => (z.1 i, z.1 i + z.2)))
      (S.integrable_inner (i := i) c (push i) (by simp))
    .mk h.integrable <|
      CharZero.eq_neg_self_iff.1 ((((h.mirror 0).shift (push i)).const_mul (-1)).congr
        (fun z => by simp [real, even, odd (z.1 i), Complex.inner]; grind) (neg_one_mul _).symm).eq
  --> background : ∀ (i : Fin S.N), HasIntegral (fun x => ⟪c x.2 * S.ψ x.1, S.ψ (x.1 + push i x.2)⟫ * (e x.2 * B (x.1 i, x.1 i + x.2))) 0
  have sum := ((((S.hasIntegral_scattered hB (he.comp fun k => k.2 - k.1)).sub
    (.total background)).const_mul 2).sub (S.hasIntegral_scattered hB hB.isMultiplier)).swap
  refine le_of_eq_of_le (.trans ?_ sum.fubini.eq.symm)
    (integral_mono_ae sum.fubini.integrable int <| sum.integrable.prod_right_ae.mono fun q h =>
      HasIntegral.le ⟨h, rfl⟩ ((hs q).const_mul _) fun k => ?_)
  --> ⊢ plasmonSquare S.n S.Γ e B = 2 * (((S.n fun k => ∫ (q : Space), e ((q, k).2 - (q, k).1) * B (q, k)) + S.Γ fun a b c d => B (c, a) * e ((b, d).2 - (b, d).1)) - ∑ i, 0) - ((S.n fun k => ∫ (q : Space), B (q, k) * B (q, k)) + S.Γ fun a b c d => B (c, a) * B (b, d))
  · simp only [plasmonSquare, sq, sum_const_zero]
    --> ⊢ (((2 * S.n fun k => ∫ (q : Space), e (k - q) * B (q, k)) - S.n …) - S.Γ fun k₁ k₂ k₃ k₄ => B (k₃, k₁) * B (k₂, k₄)) = 2 * (((S.n fun k => ∫ (q : Space), e (k - q) * B (q, k)) + S.Γ fun a b c d => B (c, a) * e (d - b)) - 0) - ((S.n fun k => ∫ (q : Space), B (q, k) * B (q, k)) + S.Γ fun k₁ k₂ k₃ k₄ => B (k₃, k₁) * B (k₂, k₄))
    linarith
  -- For each transfer and all momenta, what is left is a square.
  --> q : Space;  k : Momenta S.N  ⊢ (long)
  have square := real_inner_self_nonneg
    (x := S.scattered B (k, q) - e q • (S.scattered 1 (k, q) - c q * S.ψ k))
  --> square : 0 ≤ ⟪S.scattered B (k, q) - e q • (S.scattered 1 (k, q) - c q * S.ψ k), S.scattered B (k, q) - e q • (S.scattered 1 (k, q) - c q * S.ψ k)⟫
  --> ⊢ (long)
  have density : S.scattered (fun k => e (k.2 - k.1)) (k, q) = e q • S.scattered 1 (k, q) := by
    simp [scattered, smul_sum]
  have split : ⟪S.scattered B (k, q), c q * S.ψ k⟫ =
      ∑ i : Fin S.N, ⟪c q * S.ψ k, S.ψ (k + push i q)⟫ * B (k i, k i + q) := by
    simp [scattered, inner_sum, real_inner_smul_right, real_inner_comm (c q * _), mul_comm (B _)]
  rw [real_inner_sub_sub_self] at square
  --> square : 0 ≤ ⟪S.scattered B (k, q), S.scattered B (k, q)⟫ - 2 * ⟪S.scattered B (k, q), …⟫ + ⟪…, e q • (S.scattered 1 (k, q) - c q * S.ψ k)⟫
  --> ⊢ (long)
  grw [← le]
  simp only [real_inner_smul_left, real_inner_smul_right, inner_sub_right (S.scattered ..), density,
    ← real_inner_self_eq_norm_sq, mul_left_comm ⟪_, _⟫, ← mul_sum, split] at square ⊢
  --> square : 0 ≤ … - 2 * (e q * (⟪S.scattered B (k, q), S.scattered 1 (k, q)⟫ - ∑ i, ⟪c q * S.ψ k, S.ψ (k + push i q)⟫ * B (k i, k i + q))) + e q * (e q * ⟪S.scattered 1 (k, q) - c q * S.ψ k, S.scattered 1 (k, q) - c q * S.ψ k⟫)
  --> ⊢ 2 * (e q * ⟪S.scattered B (k, q), S.scattered 1 (k, q)⟫ - e q * ∑ i, ⟪c q * S.ψ k, S.ψ (k + push i q)⟫ * B (k i, k i + q)) - ⟪S.scattered B (k, q), S.scattered B (k, q)⟫ ≤ e q ^ 2 * ⟪S.scattered 1 (k, q) - c q * S.ψ k, S.scattered 1 (k, q) - c q * S.ψ k⟫
  linarith

end Sample

end Jellium

end

end Jellium.Lower.Sample.Squares

section Jellium.Lower.Sample.Translations

/-!
# Integrating over all translations

An observable acts near the origin. If we move it to a point `r`, its mean becomes a function of
`r`, which we call its *local mean*. The part of a kernel that gives the electrons the momentum `q`
contributes a plane wave to this function. So the integral over `r` keeps just the part that
conserves momentum.

We measure `r` in such units that the plane waves are `exp (2 π i q · r)`, as in Mathlib. Then no
factors of `2 π` appear.

## Main statements

* `HasWaves.nonneg` integrates an inequality for local means, even if they aren't integrable.
* `Sample.mean_nonneg`: a positive observable without a constant term stays positive if we restrict
  it to the momenta that are conserved.
-/

open Filter Finset Function MeasureTheory Real
open scoped ComplexConjugate FourierTransform RealInnerProductSpace Shortcuts Topology

noncomputable section

namespace Jellium.Sample

/-! ### Superpositions of plane waves -/

theorem continuous_fourier {f : Space → ℂ} (hf : Integrable f) : Continuous (𝓕 f) :=
  VectorFourier.fourierIntegral_continuous continuous_fourierChar continuous_inner hf

theorem integrable_fourier_mul {f g : Space → ℂ} (hf : Integrable f) (hg : Integrable g) :
    Integrable fun q => 𝓕 f q * g q :=
  hg.bdd_mul (continuous_fourier hf).aestronglyMeasurable
    (.of_forall (norm_fourier_le_integral_norm f))

/-- `m` is a superposition of plane waves, whose amplitudes `W` are continuous and integrable. -/
structure HasWaves (m : Space → ℝ) (W : Space → ℂ) : Prop where
  continuous : Continuous W
  integrable : Integrable W
  eq r : m r = (𝓕 W r).re

namespace HasWaves

variable {m m' g : Space → ℝ} {W W' : Space → ℂ} {c : ℝ}

theorem add (h : HasWaves m W) (h' : HasWaves m' W') :
    HasWaves (fun r => m r + m' r) fun q => W q + W' q :=
  ⟨h.continuous.add h'.continuous, h.integrable.add h'.integrable, fun r => by
    --> ⊢ m r + m' r = (𝓕 (fun q => W q + W' q) r).re
    simp [h.eq, h'.eq, fourier_eq, integral_add, h.integrable, h'.integrable]⟩

theorem sum {α : Type} {s : Finset α} {m : α → Space → ℝ} {W : α → Space → ℂ}
    (h : ∀ a ∈ s, HasWaves (m a) (W a)) :
    HasWaves (fun r => ∑ a ∈ s, m a r) fun q => ∑ a ∈ s, W a q := by
  induction s using Finset.cons_induction with
  --> h : ∀ a ∈ ∅, HasWaves (m a) (W a)  ⊢ HasWaves (fun r => ∑ a ∈ ∅, m a r) fun q => ∑ a ∈ ∅, W a q
  | empty => exact ⟨continuous_const, by simp, by simp [fourier_eq]⟩
  --> a : α;  h✝ : a ∉ s
  --> ih : (∀ a ∈ s, HasWaves (m a) (W a)) → HasWaves (fun r => ∑ a ∈ s, m a r) fun q => ∑ a ∈ s, W a q
  --> h : ∀ a_1 ∈ cons a s h✝, HasWaves (m a_1) (W a_1)
  --> ⊢ HasWaves (fun r => ∑ a ∈ cons a s h✝, m a r) fun q => ∑ a ∈ cons a s h✝, W a q
  | cons a s _ ih => simpa only [sum_cons] using (h a (by simp)).add (ih (by grind))

variable (h : HasWaves m W)
include h

/-- The integral of `m` with an integrable weight. -/
theorem hasIntegral (hg : Integrable g) :
    HasIntegral (fun r => g r * m r) (∫ q, 𝓕 (fun r => (g r : ℂ)) q * W q).re := by
  have int := integrable_fourier_mul h.integrable hg.ofReal
  --> int : Integrable (fun q => 𝓕 W q * ↑(g q)) volume
  have flip := VectorFourier.integral_fourierIntegral_smul_eq_flip (L := innerₗ Space)
    continuous_fourierChar continuous_inner h.integrable (hg.ofReal (𝕜 := ℂ))
  --> flip : ∫ (ξ : Space), VectorFourier.fourierIntegral 𝐞 volume (innerₗ Space) W ξ • ↑(g ξ) ∂volume = ∫ (x : Space), W x • VectorFourier.fourierIntegral 𝐞 volume (innerₗ Space).flip (fun x => ↑(g x)) x ∂volume
  simp only [flip_innerₗ, smul_eq_mul, mul_comm (W _)] at flip
  --> flip : ∫ (ξ : Space), … * ↑(g ξ) ∂volume = ∫ (x : Space), VectorFourier.fourierIntegral 𝐞 volume (innerₗ Space) (fun x => ↑(g x)) x * W x ∂volume
  exact .congr ⟨int.re, integral_re int⟩ (by simp [h.eq, mul_comm]) (congrArg _ flip.symm)

/-- In an inequality, we may integrate `m` as if its integral were `W 0`. -/
theorem nonneg (hg : HasIntegral g c) (le : ∀ r, 0 ≤ g r + m r) : 0 ≤ c + (W 0).re := by
  -- Integrate with ever wider Gaussians, whose transforms tend to a delta function.
  have limit := (tendsto_integral_cexp_sq_smul (hg.integrable.ofReal (𝕜 := ℂ))).add
    (tendsto_integral_gaussian_smul' (v := 0) h.integrable h.continuous.continuousAt)
  --> limit : Tendsto (fun x => (∫ (v : Space), Complex.exp (-↑x⁻¹ * ↑‖v‖ ^ 2) • ↑(g v)) + ∫ (w : Space), ((↑π * ↑x) ^ (↑(Module.finrank ℝ Space) / 2) * Complex.exp (-↑π ^ 2 * ↑x * ↑‖0 - w‖ ^ 2)) • W w) atTop (𝓝 ((∫ (v : Space), ↑(g v)) + W 0))
  rw [integral_ofReal, hg.eq] at limit
  --> limit : Tendsto … atTop (𝓝 (↑c + W 0))
  refine ge_of_tendsto ((Complex.continuous_re.tendsto _).comp limit) ?_
  --> ⊢ ∀ᶠ (c : ℝ) in atTop, 0 ≤ (Complex.re ∘ fun x => (∫ (v : Space), Complex.exp (-↑x⁻¹ * ↑‖v‖ ^ 2) • ↑(g v)) + ∫ (w : Space), ((↑π * ↑x) ^ (↑(Module.finrank ℝ Space) / 2) * Complex.exp (-↑π ^ 2 * ↑x * ↑‖0 - w‖ ^ 2)) • W w) c
  filter_upwards [eventually_gt_atTop 0] with a pos
  --> a : ℝ;  pos : 0 < a
  --> ⊢ 0 ≤ (Complex.re ∘ fun x => (∫ (v : Space), Complex.exp (-↑x⁻¹ * ↑‖v‖ ^ 2) • ↑(g v)) + ∫ (w : Space), ((↑π * ↑x) ^ (↑(Module.finrank ℝ Space) / 2) * Complex.exp (-↑π ^ 2 * ↑x * ↑‖0 - w‖ ^ 2)) • W w) a
  have wide := Decays.gaussian (V := Space) (inv_pos.2 pos)
  --> wide : Decays fun x => rexp (-a⁻¹ * ‖x‖ ^ 2)
  refine (((HasIntegral.of_integrable (wide.isMultiplier.integrable hg.integrable)).add
    (h.hasIntegral wide.integrable)).nonneg fun r => ?_).trans_eq
    (congrArg₂ (·.re + ·.re : ℂ → ℂ → ℝ) (integral_complex_ofReal.symm.trans ?_) ?_)
  --> r : Space  ⊢ 0 ≤ g r * rexp (-a⁻¹ * ‖r‖ ^ 2) + rexp (-a⁻¹ * ‖r‖ ^ 2) * m r
  · linear_combination exp (-a⁻¹ * ‖r‖ ^ 2) * le r
  --> ⊢ ∫ (x : Space), ↑(g x * rexp (-a⁻¹ * ‖x‖ ^ 2)) = ∫ (v : Space), Complex.exp (-↑a⁻¹ * ↑‖v‖ ^ 2) • ↑(g v)
  · simp [mul_comm]
  --> ⊢ ∫ (q : Space), 𝓕 (fun r => ↑(rexp (-a⁻¹ * ‖r‖ ^ 2))) q * W q = ∫ (w : Space), ((↑π * ↑a) ^ (↑(Module.finrank ℝ Space) / 2) * Complex.exp (-↑π ^ 2 * ↑a * ↑‖0 - w‖ ^ 2)) • W w
  · push_cast
    --> ⊢ ∫ (q : Space), 𝓕 (fun r => Complex.exp (-(↑a)⁻¹ * ↑‖r‖ ^ 2)) q * W q = …
    simp only [fourier_gaussian_innerProductSpace (b := (a : ℂ)⁻¹) (by simpa using pos)]
    --> ⊢ ∫ (q : Space), (↑π / (↑a)⁻¹) ^ (↑(Module.finrank ℝ Space) / 2) * Complex.exp (-↑π ^ 2 * ↑‖q‖ ^ 2 / (↑a)⁻¹) * W q = …
    simp [mul_right_comm _ (a : ℂ)]

end HasWaves

section Dominated

variable {Z : Type} [MeasureSpace Z] {G : Z × Space → ℂ} (u : Z → Space)

/-- An integrable function that is continuous in its last variable, with a bound that lets us fix
that variable. -/
structure IsDominated (G : Z × Space → ℂ) : Prop where
  measurable : Measurable G
  continuous z : Continuous fun p => G (z, p)
  integrable : Integrable G
  le : ∃ g : Z → ℝ, Integrable g ∧ ∀ z, ‖G z‖ ≤ g z.1

theorem IsDominated.slice (h : IsDominated G) (hu : Measurable u := by fun_prop) :
    Integrable fun z => G (z, u z) :=
  have ⟨_, hg, le⟩ := h.le
  hg.mono' (h.measurable.comp (by fun_prop)).aestronglyMeasurable (.of_forall fun _ => le _)

/-- An integral of plane waves, whose wave vectors are `u z - p`. -/
theorem IsDominated.hasWaves [SFinite (volume : Measure Z)] (h : IsDominated G)
    (hu : Measurable u := by fun_prop) :
    HasWaves (fun r => ∫ z, (𝐞 (-⟪u z.1 - z.2, r⟫) * G z).re) fun q => ∫ z, G (z, u z - q) := by
  obtain ⟨g, hg, le⟩ := h.le
  --> g : Z → ℝ;  hg : Integrable g volume;  le : ∀ (z : Z × Space), ‖G z‖ ≤ g z.1
  have mirror := (MeasurePreserving.id volume).skew_product (g := fun z q => u z - q) (by fun_prop)
    (.of_forall fun z => (Measure.measurePreserving_sub_left volume (u z)).map_eq)
  --> mirror : MeasurePreserving (fun p => (id p.1, u p.1 - p.2)) (volume.prod volume) (volume.prod volume)
  have int := mirror.integrable_comp_of_integrable h.integrable
  --> int : Integrable (G ∘ fun p => (id p.1, u p.1 - p.2)) (volume.prod volume)
  refine ⟨continuous_of_dominated (fun q => (h.slice (u · - q)).1)
      (fun _ => .of_forall fun _ => le _) hg
      (.of_forall fun z => (h.continuous z).comp (by fun_prop)),
    int.integral_prod_right, fun r => ?_⟩
  -- Take the wave vector as a variable, and integrate over it last.
  --> r : Space
  --> ⊢ ∫ (z : Z × Space), (↑(𝐞 (-⟪u z.1 - z.2, r⟫)) * G z).re = (𝓕 (fun q => ∫ (z : Z), G (z, u z - q)) r).re
  have wave : Continuous fun q => (𝐞 (-⟪q, r⟫) : ℂ) := by fun_prop
  have both := int.bdd_mul (c := 1) wave.aestronglyMeasurable.comp_snd (by simp)
  --> both : Integrable (fun x => ↑(𝐞 (-⟪x.2, r⟫)) * (G ∘ fun p => (id p.1, u p.1 - p.2)) x) (volume.prod volume)
  simp only [fourier_eq, Circle.smul_def, smul_eq_mul, ← integral_const_mul]
  --> ⊢ … = (∫ (v : Space) (a : Z), ↑(𝐞 (-⟪v, r⟫)) * G (a, u a - v)).re
  exact (((HasIntegral.mk both.re (integral_re both)).mirror u).congr (by simp)
    (congrArg _ (integral_prod_symm _ both).symm)).eq

end Dominated

/-! ### The local means of a sample -/

variable {ι : Type} (S : Sample ι) {h : ι → Space → Space → ℝ} {w : ι → ι → TwoBody}

/-- The sample as a finite system. -/
abbrev toFermions : Fermions ι Space := ⟨S.N, S.species, S.ψ, S.ψ.memLp 2, S.antisymm⟩

/-- The sample, translated so that the point `r` becomes the origin. -/
abbrev seenFrom (r : Space) : Fermions ι Space where
  N := S.N
  species := S.species
  ψ k := 𝐞 ⟪∑ i, k i, r⟫ • S.ψ k
  memLp := .of_le (S.ψ.memLp 2) (by fun_prop) (by simp)
  antisymm ne same k := by simp [S.antisymm ne same, Equiv.sum_comp]

/-- A translation multiplies the density matrix by a plane wave in the momentum that it adds. -/
theorem seenFrom_mul {k k' : Momenta S.N} {q r : Space} {c : ℂ} (eq : ∑ i, k i = ∑ i, k' i + q) :
    conj ((S.seenFrom r).ψ k) * (S.seenFrom r).ψ k' * c =
      𝐞 (-⟪q, r⟫) * (conj (S.ψ k) * S.ψ k' * c) := by
  simp only [eq, inner_add_left, AddChar.map_add_eq_mul, AddChar.map_neg_eq_inv, Circle.smul_def,
    smul_eq_mul, map_mul, ← Circle.coe_inv_eq_conj]
  --> ⊢ ↑(𝐞 ⟪∑ i, k' i, r⟫ * 𝐞 ⟪q, r⟫)⁻¹ * (starRingEnd ℂ) (S.ψ k) * (↑(𝐞 ⟪∑ i, k' i, r⟫) * S.ψ k') * c = ↑(𝐞 ⟪q, r⟫)⁻¹ * …
  simp [field]

theorem integrand₁_seenFrom (i : Fin S.N) (h r) (z : Momenta S.N × Space) :
    (S.seenFrom r).integrand₁ i h z = 𝐞 (-⟪z.1 i - z.2, r⟫) * S.toFermions.integrand₁ i h z :=
  S.seenFrom_mul (by simp [update_eq_push, sum_add_distrib, add_assoc])

theorem integrand₂_seenFrom {i j : Fin S.N} (ne : j ≠ i) (w r) (z : (Momenta S.N × Space) × Space) :
    (S.seenFrom r).integrand₂ i j w z =
      𝐞 (-⟪z.1.1 i + z.1.1 j - z.1.2 - z.2, r⟫) * S.toFermions.integrand₂ i j w z :=
  S.seenFrom_mul (by simp [update_eq_push, sum_add_distrib, ne.symm]; /-> ⊢ ∑ i, z.1.1 i = ∑ i, z.1.1 i + (z.1.2 - z.1.1 i) + (z.2 - z.1.1 j) + (z.1.1 i + z.1.1 j - z.1.2 - z.2) -/ abel)

/-- The amplitude of the plane wave `q` in the local mean of a one-body operator. -/
def wave (h : ι → Space → Space → ℝ) (q : Space) : ℂ :=
  ∑ i, ∫ k, S.toFermions.integrand₁ i (h (S.species i) · ·) (k, k i - q)

/-- The amplitude of the plane wave `q` in the local mean of a two-body operator. -/
def pairWave (w : ι → ι → TwoBody) (q : Space) : ℂ :=
  ∑ i, ∑ j ∈ univ.erase i, ∫ z,
    S.toFermions.integrand₂ i j (w (S.species i) (S.species j) · · · ·) (z, z.1 i + z.1 j - z.2 - q)

/-- A one-body kernel that is bounded and continuous, but need not decay. -/
structure IsMild (h : Space → Space → ℝ) : Prop extends IsMultiplier ↿h where
  continuous : Continuous ↿h

theorem IsMild.one : IsMild 1 := ⟨.const 1, continuous_const⟩

theorem _root_.Jellium.IsTest.isMild {h : Space → Space → ℝ} (hh : IsTest ↿h) : IsMild h :=
  ⟨hh.isMultiplier, hh.continuous⟩

/-- The wave function is both bounded and integrable in the momentum of the electron `j`. So it is
enough that the other factors, `a` and `b`, are integrable in the other variables. -/
theorem isDominated {Z : Type} [MeasureSpace Z] [TopologicalSpace Z] [OpensMeasurableSpace Z]
    {a : Z → ℂ} {K : Z → Momenta S.N} {b : Z × Space → ℝ} {g : Z → ℝ} (j : Fin S.N)
    (hg : Integrable g) (le : ∀ z, ‖a z.1‖ * |b z| ≤ g z.1)
    (continuous : Continuous a ∧ Continuous K ∧ Continuous b := by and_intros <;> fun_prop) :
    IsDominated fun z => a z.1 * S.ψ (update (K z.1) j z.2) * b z := by
  obtain ⟨e, he, small⟩ := S.exists_envelope
  --> e : Space → ℝ;  he : Integrable e volume
  --> small : ∀ (k : Momenta S.N) (i : Fin S.N), ‖S.ψ k‖ ≤ e (k i)
  obtain ⟨_, _, _⟩ := continuous
  --> left✝¹ : Continuous[inst✝¹, _] a;  left✝ : Continuous[inst✝¹, _] K
  --> right✝ : Continuous[instTopologicalSpaceProd, _] b
  have bound {z k C} (h : ‖S.ψ k‖ ≤ C) : ‖a z.1 * S.ψ k * b z‖ ≤ g z.1 * C :=
    mul_right_comm (a _) .. ▸ norm_mul_le_of_le (by simpa using le z) h
  exact ⟨Continuous.measurable (by fun_prop), by fun_prop,
    (hg.mul_prod he).mono' (Continuous.aestronglyMeasurable (by fun_prop))
      (.of_forall fun _ => bound ((small _ j).trans (by simp))),
    _, hg.mul_const _, fun _ => bound (S.ψ.norm_le_seminorm ℝ _)⟩

/-- In a one-body mean, we may fix the incoming momentum. -/
theorem isDominated₁ {h} (hh : IsMild h) (i) : IsDominated (S.toFermions.integrand₁ i (h · ·)) :=
  have ⟨⟨_, C, le⟩, _⟩ := hh
  S.isDominated (a := (conj <| S.ψ ·)) (K := id) (b := fun z => (↿h) (z.1 i, z.2)) i
    (S.ψ.integrable.norm.mul_const C) fun _ => by grw [le, Complex.norm_conj]

/-- In a two-body mean, we may fix the second incoming momentum. -/
theorem isDominated₂ {w : TwoBody} (hw : IsTest ↿w) (i j) :
    IsDominated (S.toFermions.integrand₂ i j (w · · · ·)) :=
  have ⟨g, hg, le⟩ := (hw.comp fun (((a, b, d), c) : Triple × Space) => (a, b, c, d)).exists_le
  have := hw.continuous
  S.isDominated (a := (conj <| S.ψ ·.1)) (K := fun z : _ × _ => update z.1 i z.2)
    (b := fun z => (↿w) (z.1.1 i, z.1.1 j, z.1.2, z.2)) j
    (S.ψ.integrable.norm.mul_prod hg.integrable) fun _ => by grw [le (_, _, _), Complex.norm_conj]

/-- The local mean of a one-body operator, as a Fourier integral. -/
theorem hasWaves_γ (hh : ∀ σ, IsMild (h σ)) :
    HasWaves (fun r => (S.seenFrom r).γ (h · · ·)) (S.wave h) := by
  change HasWaves (fun r => ∑ i : Fin S.N, (S.seenFrom r).mean₁ i _) _
  --> ⊢ HasWaves (fun r => ∑ i, (S.seenFrom r).mean₁ i ((fun x1 x2 x3 => ↑(h x1 x2 x3)) ((S.seenFrom r).species i))) (S.wave h)
  refine .sum fun i _ => ?_
  --> i : Fin S.N;  x✝ : i ∈ univ
  --> ⊢ HasWaves (fun r => …) fun q => ∫ (k : S.toFermions.Configuration), S.toFermions.integrand₁ i (fun x1 x2 => ↑(h (S.species i) x1 x2)) (k, k i - q)
  simp only [Fermions.mean₁, integrand₁_seenFrom]
  --> ⊢ HasWaves (fun r => ∫ (z : (S.seenFrom r).Configuration × Space), (↑(𝐞 (-⟪z.1 i - z.2, r⟫)) * S.toFermions.integrand₁ i (fun x2 x3 => ↑(h (S.species i) x2 x3)) z).re) fun q => ∫ (k : S.toFermions.Configuration), S.toFermions.integrand₁ i (fun x2 x3 => ↑(h (S.species i) x2 x3)) (k, k i - q)
  exact ((S.isDominated₁ (hh (S.species i)) i).hasWaves (· i) :)

/-- The local mean of a two-body operator, as a Fourier integral. -/
theorem hasWaves_Γ (hw : ∀ σ τ, IsTest ↿(w σ τ)) :
    HasWaves (fun r => (S.seenFrom r).Γ (w · · · · · ·)) (S.pairWave w) := by
  change HasWaves (fun r => ∑ i : Fin S.N, ∑ j ∈ univ.erase i, (S.seenFrom r).mean₂ i j _) _
  --> ⊢ HasWaves (fun r => ∑ i, ∑ j ∈ univ.erase i, (S.seenFrom r).mean₂ i j ((fun x1 x2 x3 x4 x5 x6 => ↑(w x1 x2 x3 x4 x5 x6)) ((S.seenFrom r).species i) ((S.seenFrom r).species j))) (S.pairWave w)
  refine .sum fun i _ => .sum fun j hj => ?_
  --> i : Fin S.N;  x✝ : i ∈ univ;  j : Fin S.N;  hj : j ∈ univ.erase i
  --> ⊢ HasWaves (fun r => …) fun q => ∫ (z : S.toFermions.Configuration × Space), S.toFermions.integrand₂ i j (fun x1 x2 x3 x4 => ↑(w (S.species i) (S.species j) x1 x2 x3 x4)) (z, z.1 i + z.1 j - z.2 - q)
  simp only [Fermions.mean₂, S.integrand₂_seenFrom (ne_of_mem_erase hj)]
  --> ⊢ HasWaves (fun r => ∫ (z : ((S.seenFrom r).Configuration × Space) × Space), (↑(𝐞 (-⟪z.1.1 i + z.1.1 j - z.1.2 - z.2, r⟫)) * S.toFermions.integrand₂ i j (fun x3 x4 x5 x6 => ↑(w (S.species i) (S.species j) x3 x4 x5 x6)) z).re) fun q => ∫ (z : S.toFermions.Configuration × Space), S.toFermions.integrand₂ i j (fun x3 x4 x5 x6 => ↑(w (S.species i) (S.species j) x3 x4 x5 x6)) (z, z.1 i + z.1 j - z.2 - q)
  exact ((S.isDominated₂ (hw (S.species i) (S.species j)) i j).hasWaves
    fun z => z.1 i + z.1 j - z.2 :)

/-! ### The integrals of the local means -/

/-- The integral of the local mean of an observable, if its constant counts for a unit volume. -/
def mean (O : Observable ι) : ℝ := O.const + (S.wave O.one 0).re + (S.pairWave O.two 0).re

variable {O : Observable ι}

/-- **Only the part of an observable that conserves momentum survives.** -/
theorem mean_eq [Fintype ι] (hO : O.IsPositive) :
    S.mean O = O.const + ∑ σ, (S.nOf σ (fun k => O.one σ k k) + ∑ τ, S.ΓOf σ τ (O.two σ τ)) := by
  simp only [mean, wave, pairWave, Complex.re_sum, sum_add_distrib, nOf, sum_members, sum_ΓOf,
    ← add_assoc, sub_zero]
  congr! 3 with i _ i _ j hj
  --> i : Fin S.N;  a✝ : i ∈ univ
  --> ⊢ (∫ (k : S.toFermions.Configuration), S.toFermions.integrand₁ i (fun x1 x2 => ↑(O.one (S.species i) x1 x2)) (k, k i)).re = ∫ (k : Momenta S.N), ‖S.ψ k‖ ^ 2 * O.one (S.species i) (k i) (k i)
  · simp [Fermions.integrand₁, Complex.conj_mul', ← Complex.ofReal_pow, ← Complex.ofReal_mul,
      integral_complex_ofReal]
  --> i : Fin S.N;  a✝ : i ∈ univ;  j : Fin S.N;  hj : j ∈ univ.erase i
  --> ⊢ (∫ (z : S.toFermions.Configuration × Space), S.toFermions.integrand₂ i j (fun x1 x2 x3 x4 => ↑(O.two (S.species i) (S.species j) x1 x2 x3 x4)) (z, z.1 i + z.1 j - z.2)).re = S.pairMean (O.two (S.species i) (S.species j)) i j
  have int := (S.isDominated₂ (hO.two (S.species i) (S.species j)) i j).slice
    fun z => z.1 i + z.1 j - z.2
  --> int : Integrable (fun z => S.toFermions.integrand₂ i j (fun x1 x2 x3 x4 => ↑(O.two (S.species i) (S.species j) x1 x2 x3 x4)) (z, z.1 i + z.1 j - z.2)) volume
  refine ((HasIntegral.mk int.re (integral_re int)).mirror (· i)).eq_integral fun z => ?_
  --> z : S.toFermions.Configuration × Space
  --> ⊢ S.overlap i j z * O.two (S.species i) (S.species j) (z.1 i) (z.1 j) (z.1 i - z.2) (z.1 j + z.2) = RCLike.re (S.toFermions.integrand₂ i j … ((z.1, z.1 i - z.2), (z.1, z.1 i - z.2).1 i + (z.1, z.1 i - z.2).1 j - (z.1, z.1 i - z.2).2))
  simp [Fermions.integrand₂, overlap, update_eq_push, (ne_of_mem_erase hj).symm]
  --> ⊢ (S.ψ (z.1 + (push j z.2 - push i z.2))).re * (S.ψ z.1).re + (S.ψ (z.1 + (push j z.2 - push i z.2))).im * (S.ψ z.1).im = (S.ψ z.1).re * (S.ψ (z.1 + -push i z.2 + push j z.2)).re + (S.ψ z.1).im * (S.ψ (z.1 + -push i z.2 + push j z.2)).im ∨ … = 0
  abel_nf
  --> ⊢ (S.ψ (z.1 + (push j z.2 + -1 • push i z.2))).re * (S.ψ z.1).re + (S.ψ (z.1 + (push j z.2 + -1 • push i z.2))).im * (S.ψ z.1).im = (S.ψ z.1).re * (S.ψ (z.1 + (push j z.2 + -1 • push i z.2))).re + (S.ψ z.1).im * (S.ψ (z.1 + (push j z.2 + -1 • push i z.2))).im ∨ O.two (S.species i) (S.species j) (z.1 i) (z.1 j) (z.1 i + -1 • z.2) (z.2 + z.1 j) = 0
  simp [mul_comm]

/-- A positive observable without a constant has a nonnegative mean in every sample. -/
theorem mean_nonneg (hO : O.IsPositive) (zero : O.const = 0) : 0 ≤ S.mean O := by
  simpa [mean, zero] using ((S.hasWaves_γ (hO.one · |>.isMild)).add (S.hasWaves_Γ hO.two)).nonneg
    Decays.zero.hasIntegral fun r => by simpa [zero] using hO.nonneg (S.seenFrom r)

end Jellium.Sample

end

end Jellium.Lower.Sample.Translations

section Jellium.Lower.Sample.Compact

/-!
# Ever larger samples have a limit

The kinetic energy keeps the momentum distributions tight. A two-body mean is a sum over `N²` pairs,
but `T2` shows that it only grows like `N`, even if the kernel follows the sign of the density
matrix (`exists_variation_le`). So by Prokhorov's theorem, both converge along an ultrafilter.

We use one fixed ultrafilter, `hyperfilter ℕ`, in place of a subsequence. Then several limits can be
taken independently, with no diagonal argument.
-/

open Filter Finset MeasureTheory Metric
open scoped Shortcuts Topology

namespace Jellium.Sample

variable {ι : Type} {F I C : ℝ}

/-! ### The variation of the density matrix -/

/-- A continuous function of compact support can nearly follow the sign of any density. -/
theorem exists_sign {γ : Triple → ℝ} (measurable : Measurable γ) (int : Integrable γ) :
    ∃ u, HasCompactSupport u ∧ Continuous u ∧ (∀ k, |u k| ≤ 1) ∧
      ∫ k, |γ k| ≤ (∫ k, γ k * u k) + 1 := by
  -- Approximate the sign in the mean with the weight `|γ|`, and clip the result.
  have := isFiniteMeasure_withDensity_ofReal int.abs.2
  --> this : IsFiniteMeasure (volume.withDensity fun x => ENNReal.ofReal |γ x|)
  have sign : Integrable (fun k => if 0 ≤ γ k then (1 : ℝ) else -1)
      (volume.withDensity (.ofReal |γ ·|)) :=
    .of_bound (Measurable.ite (measurable measurableSet_Ici) measurable_const
      measurable_const).aestronglyMeasurable 1 (by simp [apply_ite])
  obtain ⟨v, compact, near, continuous, hv⟩ := sign.exists_hasCompactSupport_integral_sub_le one_pos
  --> v : Triple → ℝ;  compact : HasCompactSupport v
  --> near : (∫ (x : Triple), ‖(if 0 ≤ γ x then 1 else -1) - v x‖ ∂volume.withDensity fun x => ENNReal.ofReal |γ x|) ≤ 1
  --> continuous : Continuous v;  hv : Integrable v (volume.withDensity fun x => ENNReal.ofReal |γ x|)
  refine ⟨fun k => max (-1) (min 1 (v k)), compact.mono fun _ => by simp; grind, by fun_prop,
    by grind, le_trans ?_ (add_le_add_right near _)⟩
  --> ⊢ ∫ (k : Triple), |γ k| ≤ (∫ (k : Triple), γ k * (fun k => max (-1) (min 1 (v k))) k) + ∫ (x : Triple), ‖(if 0 ≤ γ x then 1 else -1) - v x‖ ∂volume.withDensity fun x => ENNReal.ofReal |γ x|
  have error := (integrable_withDensity_iff (by fun_prop) (by simp)).1 (sign.sub hv).norm
  --> error : Integrable (fun x => ‖((fun k => if 0 ≤ γ k then 1 else -1) - v) x‖ * (ENNReal.ofReal |γ x|).toReal) volume
  rw [integral_withDensity_ofReal (by fun_prop)]
  --> ⊢ ∫ (k : Triple), |γ k| ≤ … + ∫ (x : Triple), max |γ x| 0 * ‖(if 0 ≤ γ x then 1 else -1) - v x‖
  refine HasIntegral.le ⟨int.abs, rfl⟩
    (.add ⟨IsMultiplier.integrable ⟨by fun_prop, 1, by grind⟩ int, rfl⟩
      ⟨by simpa [mul_comm] using error, rfl⟩) fun k => ?_
  --> k : Triple
  --> ⊢ |γ k| ≤ γ k * max (-1) (min 1 (v k)) + max |γ k| 0 * ‖(if 0 ≤ γ k then 1 else -1) - v k‖
  rw [max_eq_left (abs_nonneg (γ k)), Real.norm_eq_abs]
  --> ⊢ |γ k| ≤ γ k * max (-1) (min 1 (v k)) + |γ k| * |(if 0 ≤ γ k then 1 else -1) - v k|
  split_ifs with h
  --> h : 0 ≤ γ k  ⊢ |γ k| ≤ γ k * max (-1) (min 1 (v k)) + |γ k| * |1 - v k|
  · rw [abs_of_nonneg h, ← mul_add]
    --> ⊢ γ k ≤ γ k * (max (-1) (min 1 (v k)) + |1 - v k|)
    exact le_mul_of_one_le_right h (by grind)
  --> h : ¬0 ≤ γ k  ⊢ |γ k| ≤ γ k * max (-1) (min 1 (v k)) + |γ k| * |-1 - v k|
  · rw [abs_of_neg (not_le.1 h), ← neg_mul_neg (γ k), ← mul_add]
    --> ⊢ -γ k ≤ -γ k * (-max (-1) (min 1 (v k)) + |-1 - v k|)
    exact le_mul_of_one_le_right (by linarith) (by grind)

section Variation

open Fermions

variable [Fintype ι] {g : Space → ℝ} (square : HasIntegral (g · ^ 2) I)
include square

/-- If each leg of the vertices has the weight `g`, then so has each leg of their diagrams, and each
inner line gives a factor `I`. -/
theorem abs_diagrams_le {t : ι → ι → Triple → ℝ}
    (le : ∀ σ τ x y z, |t σ τ (x, y, z)| ≤ g x * g y * g z) (σ τ : ι) (a b c d : Space) :
    |collisions t σ a c| ≤ (Fintype.card ι + 1) * I ^ 2 * (g a * g c) ∧
    |products t σ τ a b c d| ≤ (Fintype.card ι + 4) * I * (g a * (g b * g c * g d)) := by
  have two {σ τ x y z σ' τ' x' y' z'} : |_| ≤ _ :=
    norm_mul_le_of_le (α := ℝ) (le σ τ x y z) (le σ' τ' x' y' z')
  --> two : ∀ {σ τ : ι} {x y z : Space} {σ' τ' : ι} {x' y' z' : Space}, |t σ τ (x, y, z) * t σ' τ' (x', y', z')| ≤ g x * g y * g z * (g x' * g y' * g z')
  have sum {f : ι → ℝ} {A} (h : ∀ ρ, |f ρ| ≤ A) : |∑ ρ, f ρ| ≤ Fintype.card ι * A := by
    simpa using norm_sum_le_of_le (f := f) univ fun ρ _ => h ρ
  have line (A) {f} := (square.const_mul A).abs_integral_le (f := f)
  --> line : ∀ (A : ℝ) {f : Space → ℝ}, (∀ (x : Space), |f x| ≤ A * g x ^ 2) → |∫ (x : Space), f x| ≤ A * I
  constructor
  --> ⊢ |collisions t σ a c| ≤ (↑(Fintype.card ι) + 1) * I ^ 2 * (g a * g c)
  · refine (norm_sub_le_of_le (E := ℝ) (r₂ := g a * g c * I * I)
        (sum (A := g a * g c * I * I) fun _ => ?_) ?_).trans_eq (by ring) <;>
      exact line _ fun p =>
        (line (g a * g c * g p ^ 2) fun _ => two.trans_eq (by ring)).trans_eq (by ring)
  --> ⊢ |products t σ τ a b c d| ≤ (↑(Fintype.card ι) + 4) * I * (g a * (g b * g c * g d))
  · simp only [products, Fermions.ladder, ring, crossed]
    --> ⊢ |(∫ (p : Space), t σ τ (p, a, b) * (starRingEnd ℝ) (t σ τ (p, c, d))) + (((∑ ρ, ∫ (p : Space), t ρ τ (d, p, b) * (starRingEnd ℝ) (t ρ σ (a, p, c))) - ∫ (p : Space), t σ τ (d, p, b) * (starRingEnd ℝ) (exchanged (t σ σ) (a, p, c))) - ∫ (p : Space), exchanged (t τ τ) (d, p, b) * (starRingEnd ℝ) (t τ σ (a, p, c))) - ∫ (p : Space), t τ σ (c, b, p) * (starRingEnd ℝ) (t τ σ (a, d, p))| ≤ …
    grw [abs_sub, abs_add_le, abs_sub, abs_sub,
      sum fun _ => line (g a * (g b * g c * g d)) fun _ => by exact two.trans_eq (by ring)]
    --> ⊢ |∫ (p : Space), …| + (↑(Fintype.card ι) * (g a * (g b * g c * g d) * I) + |…| + |…|) + |…| ≤ …
    repeat grw [line (g a * (g b * g c * g d)) fun _ => by exact two.trans_eq (by ring)]
    --> ⊢ g a * (g b * g c * g d) * I + (… + g a * (g b * g c * g d) * I + g a * (g b * g c * g d) * I) + g a * (g b * g c * g d) * I ≤ …
    linarith

/-- **T2 bounds the total variation of the two-body density matrices**, however many electrons there
are. Here `γ σ τ` is the density of `ΓOf σ τ`, and each of its four momenta has the weight `g`. The
proof bounds that variation in terms of a fraction of itself. -/
theorem exists_variation_le (F : ℝ) (continuous : Continuous g) (range : ∀ k, 0 ≤ g k ∧ g k ≤ 1) :
    ∃ C, ∀ (S : Sample ι) (γ : ι → ι → Triple → ℝ),
      S.n 1 = F → (∀ σ τ, HasDensity (fun f => S.ΓOf σ τ fun _ b c d => f (b, c, d)) (γ σ τ)) →
      ∀ σ τ, ∃ V ≤ C, HasIntegral
        (fun k => |γ σ τ k * onShell (fun a b c d => g a * (g b * g c * g d)) k|) V := by
  let ν : ℝ := Fintype.card ι
  let r := (ν + 4) * I + 1
  have pos : 0 ≤ I := square.nonneg fun _ => sq_nonneg _
  refine ⟨ν * (((r / 2) ^ 2 + (ν + 1) * I ^ 2) * F + ν * r), fun S γ count h => ?_⟩
  --> S : Sample ι;  γ : ι → ι → Triple → ℝ;  count : S.n 1 = F
  --> h : ∀ (σ τ : ι), HasDensity (fun f => S.ΓOf σ τ fun x b c d => f (b, c, d)) (γ σ τ)
  --> ⊢ ∀ (σ τ : ι), ∃ V ≤ ν * (((r / 2) ^ 2 + (ν + 1) * I ^ 2) * F + ν * r), …
  have hg : IsMultiplier g := ⟨continuous.measurable, 1, by grind⟩
  set W := onShell fun a b c d => g a * (g b * g c * g d)
  --> ⊢ ∀ (σ τ : ι), ∃ V ≤ ν * (((r / 2) ^ 2 + (ν + 1) * I ^ 2) * F + ν * r), HasIntegral (fun k => |γ σ τ k * W k|) V
  have hW : IsMultiplier W := (hg.comp _).mul' (((hg.comp _).mul' (hg.comp _)).mul' (hg.comp _))
  have int (σ τ) := ((h σ τ).2 hW).integrable
  -- The vertices get the signs of the density matrices. The orbital is `-r g / 2` where it matters.
  --> int : ∀ (σ τ : ι), Integrable (fun x => γ σ τ x * W x) volume
  choose u compact cu small sign using
    fun σ τ => exists_sign (by exact (h σ τ).1.mul hW.1) (int σ τ)
  --> u : ι → ι → Triple → ℝ;  compact : ∀ (σ τ : ι), HasCompactSupport (u σ τ)
  --> cu : ∀ (σ τ : ι), Continuous (u σ τ);  small : ∀ (σ τ : ι) (k : Triple), |u σ τ k| ≤ 1
  --> sign : ∀ (σ τ : ι), ∫ (k : Triple), |γ σ τ k * W k| ≤ (∫ (k : Triple), γ σ τ k * W k * u σ τ k) + 1
  obtain ⟨e, cover, -, support, unit⟩ := exists_continuous_one_zero_of_isCompact
    ((isCompact_iUnion fun σ => isCompact_iUnion (compact σ)).image
      (f := fun k => k.2.1 + k.2.2 - k.1) (by fun_prop)) isClosed_empty (by simp)
  --> e : C(Space, ℝ)
  --> cover : Set.EqOn (⇑e) 1 ((fun k => k.2.1 + k.2.2 - k.1) '' ⋃ i, ⋃ i_1, tsupport (u i i_1))
  --> support : HasCompactSupport ⇑e;  unit : ∀ (x : Space), e x ∈ Set.Icc 0 1
  let t (σ τ) (k : Triple) := g k.1 * g k.2.1 * g k.2.2 * u σ τ k
  let O := Observable.T2 0 (fun _ k => -r / 2 * g k * e k) t
  have hO : O.IsPositive := Observable.isPositive_T2 (fun _ => .zero)
    (fun _ => .of_support support.mul_left) fun σ τ => .of_support (compact σ τ).mul_left
  -- The one-body terms are bounded for each electron.
  have diagrams := abs_diagrams_le square (t := t) fun σ τ x y z => by
    --> σ τ : ι;  x y z : Space  ⊢ |t σ τ (x, y, z)| ≤ g x * g y * g z
    grw [abs_mul, small, abs_of_nonneg (by bound [range x, range y, range z]), mul_one]
  --> diagrams : ∀ (σ τ : ι) (a b c d : Space), |collisions t σ a c| ≤ (↑(Fintype.card ι) + 1) * I ^ 2 * (g a * g c) ∧ |products t σ τ a b c d| ≤ (↑(Fintype.card ι) + 4) * I * (g a * (g b * g c * g d))
  have one (σ) := S.n_le (f := fun k => O.one σ k k) (S.members σ) ((r / 2) ^ 2 + (ν + 1) * I ^ 2) 0
    fun k => by
      --> σ : ι;  k : Space  ⊢ |O.one σ k k| ≤ (r / 2) ^ 2 + (ν + 1) * I ^ 2 + 0 * ‖k‖ ^ 2
      obtain ⟨⟨_, hg⟩, _, he⟩ := And.intro (range k) (unit k)
      --> left✝¹ : 0 ≤ g k;  hg : g k ≤ 1;  left✝ : 0 ≤ e k;  he : e k ≤ 1
      rw [show O.one σ k k = (r / 2) ^ 2 * (g k * e k) ^ 2 + collisions t σ k k by
        simp [O, Observable.T2, dyad, meanFields, meanField]; /-> ⊢ -r / 2 * g k * e k * (-r / 2 * g k * e k) = (r / 2) ^ 2 * (g k * e k) ^ 2 -/ ring]
      --> ⊢ |(r / 2) ^ 2 * (g k * e k) ^ 2 + collisions t σ k k| ≤ (r / 2) ^ 2 + (ν + 1) * I ^ 2 + 0 * ‖k‖ ^ 2
      grw [abs_add_le, (diagrams σ σ k k k k).1, abs_of_nonneg (by positivity), hg, hg, he]
      --> ⊢ (r / 2) ^ 2 * (1 * 1) ^ 2 + (↑(Fintype.card ι) + 1) * I ^ 2 * (1 * 1) ≤ …
      simp [ν]
  -- The linear term is about `-r` times the variation, and the products at most `r - 1` times.
  --> one : ∀ (σ : ι), ∑ i ∈ S.members σ, ∫ (k : Momenta S.N), ‖S.ψ k‖ ^ 2 * O.one σ (k i) (k i) ≤ ((r / 2) ^ 2 + (ν + 1) * I ^ 2) * S.n 1 + 0 * S.n fun x => ‖x‖ ^ 2
  have two (σ τ) : S.ΓOf σ τ (O.two σ τ) ≤ r - ∫ k, |γ σ τ k * W k| := by
    have signed := IsMultiplier.integrable ⟨(cu σ τ).measurable, 1, small σ τ⟩ (int σ τ)
    --> signed : Integrable (fun x => γ σ τ x * W x * u σ τ x) volume
    refine (((h σ τ).hasIntegral ((hO.two σ τ).converges.onShell.decays_apply 0).isMultiplier).le
      (.sub (.const_mul ⟨(int σ τ).abs, rfl⟩ ((ν + 4) * I)) (.const_mul ⟨signed, rfl⟩ r))
      fun k => ?_).trans (by linear_combination r * sign σ τ)
    --> k : Triple
    --> ⊢ γ σ τ k * onShell (O.two σ τ) k ≤ (ν + 4) * I * |γ σ τ k * W k| - r * (γ σ τ k * W k * u σ τ k)
    have whole : e (k.2.1 + k.2.2 - k.1) * u σ τ k = u σ τ k := mul_left_eq_self₀.2 <|
      or_iff_not_imp_right.2 fun ne => cover ⟨k, Set.mem_iUnion₂.2 ⟨σ, τ, subset_closure ne⟩, rfl⟩
    have rest : γ σ τ k * onShell (products t σ τ) k ≤ |γ σ τ k| * ((ν + 4) * I * |W k|) := by
      grw [le_abs_self (_ * onShell _ k), abs_mul, (diagrams ..).2, ← le_abs_self (W k)]
    rw [abs_mul]
    --> ⊢ γ σ τ k * onShell (O.two σ τ) k ≤ (ν + 4) * I * (|γ σ τ k| * |W k|) - r * (γ σ τ k * W k * u σ τ k)
    simp only [O, Observable.T2, onShell, scattering, conj_trivial]
    --> ⊢ γ σ τ k * (2 * (-r / 2 * g (k.2.1 + k.2.2 - k.1) * e (k.2.1 + k.2.2 - k.1) * t σ τ (k.1, k.2.1, k.2.2)) + products t σ τ (k.2.1 + k.2.2 - k.1) k.1 k.2.1 k.2.2) ≤ …
    linear_combination rest - r * γ σ τ k * W k * whole
  -- By T2, the sum of all these terms is nonnegative.
  have key := ((S.mean_nonneg hO (by simp [O, Observable.T2])).trans_eq (S.mean_eq hO)).trans <|
    add_le_add_right (sum_le_sum fun σ _ => add_le_add (one σ) (sum_le_sum fun τ _ => two σ τ)) _
  --> key : 0 ≤ O.const + ∑ i, ((((r / 2) ^ 2 + (ν + 1) * I ^ 2) * S.n 1 + 0 * S.n fun x => ‖x‖ ^ 2) + ∑ i_1, (r - ∫ (k : Triple), |γ i i_1 k * W k|))
  refine fun σ τ => ⟨_, (single_le_sum (f := fun s : ι × ι => ∫ k, |γ s.1 s.2 k * W k|)
    (fun _ _ => by positivity) (mem_univ (σ, τ))).trans ?_, (int σ τ).abs, rfl⟩
  --> σ τ : ι
  --> ⊢ ∑ x, ∫ (k : Triple), |γ x.1 x.2 k * W k| ≤ ν * (((r / 2) ^ 2 + (ν + 1) * I ^ 2) * F + ν * r)
  simpa [O, Observable.T2, count, Fintype.sum_prod_type, ← add_sub_assoc, mul_add] using key

end Variation

/-! ### The limits -/

/-- Prokhorov's theorem, for densities with a bounded first moment. -/
theorem exists_weak_limit {V : Type} [NormedAddCommGroup V] [ProperSpace V] [MeasureSpace V]
    [BorelSpace V] {γ : ℕ → V → ℝ} (int : ∀ m, Integrable (γ m))
    (le : ∀ m f, IsMultiplier f → (∀ x, |f x| ≤ 1 + ‖x‖) → ∫ x, max (γ m x) 0 * f x ≤ C) :
    ∃ μ : FiniteMeasure V, ∀ f, IsMultiplier f → Continuous f →
      Tendsto (fun m => ∫ x, max (γ m x) 0 * f x) (hyperfilter ℕ) (𝓝 (∫ x, f x ∂μ)) := by
  let μ (m) : FiniteMeasure V := ⟨_, isFiniteMeasure_withDensity_ofReal (int m).2⟩
  simp only [← integral_withDensity_ofReal (int _).aemeasurable] at le ⊢
  -- By Markov's inequality the measures are tight, so they lie in a compact set.
  --> le : ∀ (m : ℕ) (f : V → ℝ), IsMultiplier f → (∀ (x : V), |f x| ≤ 1 + ‖x‖) → (∫ (x : V), f x ∂volume.withDensity fun x => ENNReal.ofReal (γ m x)) ≤ C
  --> ⊢ ∃ μ, ∀ (f : V → ℝ), IsMultiplier f → … → Tendsto (fun m => ∫ (x : V), f x ∂volume.withDensity fun x => ENNReal.ofReal (γ m x)) (↑(hyperfilter ℕ)) (𝓝 (∫ (x : V), f x ∂↑μ))
  have tail (m R : ℕ) {s} (hs : MeasurableSet s) (far : ∀ x ∈ s, R ≤ ‖x‖) :
      μ m s ≤ (C * (1 / (R + 1))).toNNReal := by
    have := le m _ (.indicator hs (R + 1))
      fun x => by grind [Set.indicator, norm_nonneg x, R.cast_nonneg (α := ℝ)]
    --> this : (∫ (x : V), s.indicator (fun x => ↑R + 1) x ∂volume.withDensity fun x => ENNReal.ofReal (γ m x)) ≤ C
    rw [integral_indicator_const _ hs, smul_eq_mul, ← le_div_iff₀ (by positivity)] at this
    --> this : (volume.withDensity fun x => ENNReal.ofReal (γ m x)).real s ≤ C / (↑R + 1)
    exact NNReal.le_toNNReal_of_coe_le (this.trans_eq (by ring))
  obtain ⟨limit, -, h⟩ := (isCompact_setOfPred_finiteMeasure_mass_le_compl_isCompact_le _
    (by
      --> ⊢ Tendsto (fun R => (C * (1 / (↑R + 1))).toNNReal) atTop (𝓝 0)
      simpa only [mul_zero, Real.toNNReal_zero] using
        tendsto_real_toNNReal (tendsto_one_div_add_atTop_nhds_zero_nat.const_mul C))
    (isCompact_closedBall (0 : V) ·) (.inl inferInstance)).ultrafilter_le_nhds'
    ((hyperfilter ℕ).map μ) <| Ultrafilter.mem_map.2 <| univ_mem' fun m =>
      ⟨tail m 0 .univ (by simp),
        fun R => tail m R measurableSet_closedBall.compl fun _ h => le_of_lt (by simpa using h)⟩
  --> limit : FiniteMeasure V;  h : ↑(Ultrafilter.map μ (hyperfilter ℕ)) ≤ 𝓝 limit
  exact ⟨limit, fun f hf hc => FiniteMeasure.tendsto_iff_forall_integral_tendsto.1 h
    (.ofNormedAddCommGroup f hc _ hf.bounded.choose_spec)⟩

variable (S : ℕ → Sample ι) (count : ∀ m, (S m).n 1 = F)
include count

/-- If the kinetic energy stays bounded, no electrons escape to infinite momentum, and the momentum
distributions have a limit. -/
theorem exists_limit_n (kinetic : ∀ m, (S m).n (‖·‖ ^ 2) ≤ C) (σ : ι) :
    ∃ μ : FiniteMeasure Space, ∀ f, IsMultiplier f → Continuous f →
      Tendsto (S · |>.nOf σ f) (hyperfilter ℕ) (𝓝 (∫ k, f k ∂μ)) := by
  choose γ pos _ h using fun m => (S m).exists_density_n σ
  --> γ : ℕ → Space → ℝ;  pos : ∀ (m : ℕ), γ m ≥ 0;  h✝ : ∀ (m : ℕ), Measurable (γ m)
  --> h : ∀ (m : ℕ) ⦃f : Space → ℝ⦄, IsMultiplier f → HasIntegral (fun x => γ m x * f x) ((S m).nOf σ f)
  have eq (m f hf) : ∫ k, max (γ m k) 0 * f k = (S m).nOf σ f :=
    ((h m hf).congr (fun k => congrArg (· * _) (max_eq_left (pos m k))) rfl).eq
  refine (exists_weak_limit (γ := γ) (C := 2 * F + C)
    (fun m => by simpa using (h m (.const 1)).integrable) fun m f hf le => ?_).imp
    fun μ h f hf hc => (h f hf hc).congr (eq · f hf)
  --> m : ℕ;  f : Space → ℝ;  hf : IsMultiplier f;  le : ∀ (x : Space), |f x| ≤ 1 + ‖x‖
  --> ⊢ ∫ (x : Space), max (γ m x) 0 * f x ≤ 2 * F + C
  grw [eq m f hf, nOf, (S m).n_le _ 2 1 fun k => (le k).trans (by linarith [sq_nonneg (‖k‖ - 2⁻¹)]),
    count, kinetic, one_mul]

/-- The two-body means have a limit too, which is a signed measure of polynomial growth. -/
theorem exists_limit_Γ [Fintype ι] (σ τ : ι) :
    ∃ Γ : ShellMeasure, ∀ w, IsKernel w → Continuous (onShell w) →
      Tendsto (S · |>.ΓOf σ τ w) (hyperfilter ℕ) (𝓝 (Γ w)) := by
  choose γ h using fun m => (S m).exists_density_Γ
  --> γ : ℕ → ι → ι → Triple → ℝ
  --> h : ∀ (m : ℕ) (σ τ : ι), HasDensity (fun f => (S m).ΓOf σ τ fun x b c d => f (b, c, d)) (γ m σ τ)
  let g (k : Space) := ((1 + ‖k‖) ^ 2)⁻¹
  obtain ⟨C, variation⟩ := exists_variation_le (ι := ι) (g := g)
    (.of_integrable (by simpa [g, ← pow_mul] using integrable_inv_pow)) F
    (.inv₀ (by fun_prop) fun _ => by positivity)
    fun k => ⟨by positivity, inv_le_one_of_one_le₀ (by bound)⟩
  --> C : ℝ
  --> variation : ∀ (S : Sample ι) (γ : ι → ι → Triple → ℝ), S.n 1 = F → (∀ (σ τ : ι), HasDensity (fun f => S.ΓOf σ τ fun x b c d => f (b, c, d)) (γ σ τ)) → ∀ (σ τ : ι), ∃ V ≤ C, HasIntegral (fun k => |γ σ τ k * onShell (fun a b c d => g a * (g b * g c * g d)) k|) V
  choose V le sum using fun m => variation _ _ (count m) (h m) σ τ
  --> V : ℕ → ℝ;  le : ∀ (m : ℕ), V m ≤ C
  --> sum : ∀ (m : ℕ), HasIntegral (fun k => |γ m σ τ k * onShell (fun a b c d => g a * (g b * g c * g d)) k|) (V m)
  replace h (m) := h m σ τ
  -- Divided by a power of the momenta, each sign of the density matrix is tight.
  --> h : ∀ (m : ℕ), HasDensity (fun f => (S m).ΓOf σ τ fun x b c d => f (b, c, d)) (γ m σ τ)
  have int (s m) : Integrable fun k => γ m σ τ k * (cond s 1 (-1) / (1 + ‖k‖) ^ 9) :=
    ((h m).2 ⟨by fun_prop, 1, fun k => by
      --> s : Bool;  m : ℕ;  k : Triple  ⊢ |(bif s then 1 else -1) / (1 + ‖k‖) ^ 9| ≤ 1
      rw [abs_div, abs_of_pos (a := _ ^ 9) (by positivity), div_le_one (by positivity)]
      --> ⊢ |bif s then 1 else -1| ≤ (1 + ‖k‖) ^ 9
      cases s <;> simp [one_le_pow₀]⟩).integrable
  choose μ limit using fun s => exists_weak_limit (int s) fun m f _ small =>
    le_of_abs_le <| (((sum m).const_mul (3 ^ 8)).abs_integral_le fun k => by
      --> s : Bool;  m : ℕ;  f : Triple → ℝ;  x✝ : IsMultiplier f;  small : ∀ (x : Triple), |f x| ≤ 1 + ‖x‖
      --> k : Triple
      --> ⊢ |max (γ m σ τ k * ((bif s then 1 else -1) / (1 + ‖k‖) ^ 9)) 0 * f k| ≤ 3 ^ 8 * |γ m σ τ k * onShell (fun a b c d => g a * (g b * g c * g d)) k|
      have near {p : Space} (le : ‖p‖ ≤ 3 * ‖k‖) : ((3 * (1 + ‖k‖)) ^ 2)⁻¹ ≤ g p := by
        unfold g; gcongr; /-> ⊢ 1 + ‖p‖ ≤ 3 * (1 + ‖k‖) -/ linarith
      have parts := norm_prod_le_iff.1 (le_refl ‖k‖) |>.imp_right norm_prod_le_iff.1
      --> parts : ‖k.1‖ ≤ ‖k‖ ∧ ‖k.2.1‖ ≤ ‖k‖ ∧ ‖k.2.2‖ ≤ ‖k‖
      have := (norm_sub_le (k.2.1 + k.2.2) k.1).trans (add_le_add_left (norm_add_le ..) _)
      --> this : ‖k.2.1 + k.2.2 - k.1‖ ≤ ‖k.2.1‖ + ‖k.2.2‖ + ‖k.1‖
      grw [abs_mul, small, abs_max_le_max_abs_abs, abs_mul _ (onShell _ k),
        ← le_abs_self (onShell _ k), onShell, ← near, ← near, ← near, ← near]
      --> ⊢ max |γ m σ τ k * …| |0| * (1 + ‖k‖) ≤ 3 ^ 8 * (|γ m σ τ k| * (((3 * (1 + ‖k‖)) ^ 2)⁻¹ * (((3 * (1 + ‖k‖)) ^ 2)⁻¹ * ((3 * (1 + ‖k‖)) ^ 2)⁻¹ * ((3 * (1 + ‖k‖)) ^ 2)⁻¹)))
      · cases s <;> simp [abs_div, abs_of_pos (a := 1 + ‖k‖) (by positivity), field]
      --> ⊢ ‖k.2.2‖ ≤ 3 * ‖k‖
      all_goals linarith [norm_nonneg k]).trans
      (mul_le_mul_of_nonneg_left (le m) (by positivity))
  -- Multiply the two limits by that power again. A decaying kernel can absorb it.
  --> μ : Bool → FiniteMeasure Triple
  --> limit : ∀ (s : Bool) (f : Triple → ℝ), IsMultiplier f → Continuous f → Tendsto (fun m => ∫ (x : Triple), max (γ m σ τ x * ((bif s then 1 else -1) / (1 + ‖x‖) ^ 9)) 0 * f x) (↑(hyperfilter ℕ)) (𝓝 (∫ (x : Triple), f x ∂↑(μ s)))
  refine ⟨@ShellMeasure.mk (fun s => (μ s).toMeasure.withDensity fun k => .ofReal ((1 + ‖k‖) ^ 9))
    fun s => ⟨9, (integrable_withDensity_iff (by fun_prop) (by simp)).2 <|
      (integrable_const 1).congr <| .of_forall fun k => ?_⟩, fun w hw hc => ?_⟩
  --> s : Bool;  k : Triple
  --> ⊢ (fun x => 1) k = (fun x => (1 + ‖x‖) ^ (-↑9) * (ENNReal.ofReal ((1 + ‖x‖) ^ 9)).toReal) k
  · simp (disch := positivity) [ENNReal.toReal_ofReal, field]
  --> w : TwoBody;  hw : IsKernel w;  hc : Continuous (onShell w)
  --> ⊢ Tendsto (fun x => (S x).ΓOf σ τ w) (↑(hyperfilter ℕ)) (𝓝 (↑{ part := fun s => (↑(μ s)).withDensity fun k => ENNReal.ofReal ((1 + ‖k‖) ^ 9), temperate := ⋯ } w))
  have weighted := (hw.poly_mul (g := fun k => max ((1 + ‖k‖) ^ 9) 0) (D := 1) (n := 9) fun k => by
    --> k : Triple  ⊢ |max ((1 + ‖k‖) ^ 9) 0| ≤ 1 * (1 + ‖k‖) ^ 9
    simp (disch := positivity) only [max_eq_left, abs_of_pos, one_mul, le_rfl]).isMultiplier
  --> weighted : IsMultiplier fun x => max ((1 + ‖x‖) ^ 9) 0 * onShell w x
  simp (disch := fun_prop) only [ShellMeasure.toFun, integral_withDensity_ofReal]
  --> ⊢ Tendsto (fun x => (S x).ΓOf σ τ w) (↑(hyperfilter ℕ)) (𝓝 (∫ (x : Triple), max ((1 + ‖x‖) ^ 9) 0 * onShell w x ∂↑(μ true) - ∫ (x : Triple), max ((1 + ‖x‖) ^ 9) 0 * onShell w x ∂↑(μ false)))
  replace limit (s) := limit s _ weighted (.mul (by fun_prop) hc)
  --> limit : ∀ (s : Bool), Tendsto (fun m => ∫ (x : Triple), … * (max ((1 + ‖x‖) ^ 9) 0 * onShell w x)) (↑(hyperfilter ℕ)) (𝓝 (∫ (x : Triple), max ((1 + ‖x‖) ^ 9) 0 * onShell w x ∂↑(μ s)))
  refine ((limit _).sub (limit _)).congr fun m => ?_
  --> m : ℕ
  --> ⊢ (∫ (x : Triple), max (γ m σ τ x * ((bif true then 1 else -1) / (1 + ‖x‖) ^ 9)) 0 * (max ((1 + ‖x‖) ^ 9) 0 * onShell w x)) - ∫ (x : Triple), max (γ m σ τ x * ((bif false then 1 else -1) / (1 + ‖x‖) ^ 9)) 0 * (max ((1 + ‖x‖) ^ 9) 0 * onShell w x) = (S m).ΓOf σ τ w
  have part (s) := weighted.integrable (int s m).pos_part
  --> part : ∀ (s : Bool), Integrable (fun x => max (γ m σ τ x * ((bif s then 1 else -1) / (1 + ‖x‖) ^ 9)) 0 * (max ((1 + ‖x‖) ^ 9) 0 * onShell w x)) volume
  rw [← integral_sub (part _) (part _)]
  --> ⊢ ∫ (a : Triple), max (γ m σ τ a * ((bif true then 1 else -1) / (1 + ‖a‖) ^ 9)) 0 * (max ((1 + ‖a‖) ^ 9) 0 * onShell w a) - max (γ m σ τ a * ((bif false then 1 else -1) / (1 + ‖a‖) ^ 9)) 0 * (max ((1 + ‖a‖) ^ 9) 0 * onShell w a) ∂volume = (S m).ΓOf σ τ w
  refine (((h m).hasIntegral hw.isMultiplier).congr (fun k => ?_) rfl).eq
  --> k : Triple
  --> ⊢ max (γ m σ τ k * ((bif true then 1 else -1) / (1 + ‖k‖) ^ 9)) 0 * (max ((1 + ‖k‖) ^ 9) 0 * onShell w k) - max (γ m σ τ k * ((bif false then 1 else -1) / (1 + ‖k‖) ^ 9)) 0 * (max ((1 + ‖k‖) ^ 9) 0 * onShell w k) = γ m σ τ k * onShell w k
  rw [← sub_mul, Bool.cond_true, Bool.cond_false, neg_div, mul_neg,
    max_zero_sub_max_neg_zero_eq_self, max_eq_left (by positivity)]
  --> ⊢ γ m σ τ k * (1 / (1 + ‖k‖) ^ 9) * ((1 + ‖k‖) ^ 9 * onShell w k) = γ m σ τ k * onShell w k
  field

end Jellium.Sample

end Jellium.Lower.Sample.Compact

section Jellium.Lower.Sample.Container

/-!
# The container

The constant term of an inequality can't be integrated over all of space. Physically, T2 adds an
electron, and empty space has infinitely many free orbitals for it. So we use such an inequality
only in a *container*, which holds nearly all the electrons. Outside it we use the stability of the
two-body part instead. The difference is a one-body operator that acts only `outside`, and whose
mean will vanish in the limit.

A container has soft walls: it is a weight `χ` between 0 and 1, with only long waves. So it sees a
kernel only near its diagonal.

## Main statements

* `IsContainer.outside_sub_le` integrates an inequality with a constant term.
* `IsContainer.outside_dyad_nonneg`: the density matrix of the outside is positive.
-/

open Finset MeasureTheory
open scoped FourierTransform Shortcuts

noncomputable section

namespace Jellium.Sample

variable {ι : Type} (S : Sample ι) {χ : Space → ℝ} {ε : ℝ} {f g h : ι → Space → Space → ℝ}

/-- A weight between 0 and 1, which has no wave vectors beyond `ε`. -/
structure IsContainer (χ : Space → ℝ) (ε : ℝ) : Prop where
  continuous : Continuous χ
  integrable : Integrable χ
  range r : 0 ≤ χ r ∧ χ r ≤ 1
  flat q : ε < ‖q‖ → 𝓕 (fun r => (χ r : ℂ)) q = 0

/-- The integral of the local mean of a one-body operator, with the weight `1 - χ`. -/
def outside (χ : Space → ℝ) (h : ι → Space → Space → ℝ) : ℝ :=
  (S.wave h 0).re - (∫ q, 𝓕 (fun r => (χ r : ℂ)) q * S.wave h q).re

/-- The volume of the container, in the units that the norm of the state assumes. -/
def room (χ : Space → ℝ) : ℝ := (∫ r, χ r) * ∫ k, ‖S.ψ k‖ ^ 2

namespace IsContainer

variable (hχ : IsContainer χ ε)
include hχ

/-- The mean outside is linear, and depends only on the kernel near its diagonal. -/
theorem outside_eq (pos : 0 ≤ ε) (hf : ∀ σ, IsMild (f σ)) (hg : ∀ σ, IsMild (g σ)) (r : ℝ)
    (eq : ∀ σ a c, ‖a - c‖ ≤ ε → h σ a c = f σ a c + r * g σ a c) :
    S.outside χ h = S.outside χ f + r * S.outside χ g := by
  have near (q) (le : ‖q‖ ≤ ε) : S.wave h q = S.wave f q + r * S.wave g q := by
    have int {h} (hh) (i) := (S.isDominated₁ (h := h) hh i).slice (· i - q)
    --> int : ∀ {h : Space → Space → ℝ}, IsMild h → ∀ (i : Fin S.toFermions.N), Integrable (fun z => S.toFermions.integrand₁ i (fun x1 x2 => ↑(h x1 x2)) (z, z i - q)) volume
    simp only [wave, mul_sum, ← sum_add_distrib, ← integral_const_mul,
      ← integral_add (int (hf _) _) ((int (hg _) _).const_mul _)]
    --> ⊢ ∑ i, ∫ (k : S.toFermions.Configuration), S.toFermions.integrand₁ i (fun x1 x2 => ↑(h (S.species i) x1 x2)) (k, k i - q) = ∑ x, ∫ (a : S.toFermions.Configuration), S.toFermions.integrand₁ x (fun x1 x2 => ↑(f (S.species x) x1 x2)) (a, a x - q) + ↑r * S.toFermions.integrand₁ x (fun x1 x2 => ↑(g (S.species x) x1 x2)) (a, a x - q)
    simp [Fermions.integrand₁, eq, le, mul_add, mul_left_comm]
  have int {h} (hh) :=
    integrable_fourier_mul (f := (χ ·)) hχ.integrable.ofReal (S.hasWaves_γ (h := h) hh).integrable
  --> int : ∀ {h : ι → Space → Space → ℝ}, (∀ (σ : ι), IsMild (h σ)) → Integrable (fun q => 𝓕 (fun x => ↑(χ x)) q * S.wave h q) volume
  rw [outside, near 0 (by simpa),
    (congrArg _ (funext fun q => ?_)).trans (integral_add (int hf) ((int hg).const_mul r))]
  --> ⊢ (S.wave f 0 + ↑r * S.wave g 0).re - ((∫ (a : Space), 𝓕 (fun x => ↑(χ x)) a * S.wave f a) + ∫ (a : Space), ↑r * (𝓕 (fun x => ↑(χ x)) a * S.wave g a)).re = S.outside χ f + r * S.outside χ g
  · simp [outside, integral_const_mul]
    --> ⊢ (S.wave f 0).re + r * (S.wave g 0).re - (….re + r * (∫ (a : Space), 𝓕 (fun x => ↑(χ x)) a * S.wave g a).re) = (S.wave f 0).re - (∫ (a : Space), 𝓕 (fun x => ↑(χ x)) a * S.wave f a).re + r * ((S.wave g 0).re - (∫ (a : Space), 𝓕 (fun x => ↑(χ x)) a * S.wave g a).re)
    ring
  --> q : Space
  --> ⊢ 𝓕 (fun r => ↑(χ r)) q * S.wave h q = 𝓕 (fun x => ↑(χ x)) q * S.wave f q + ↑r * (𝓕 (fun x => ↑(χ x)) q * S.wave g q)
  · grind [hχ.flat q, near q]

/-- An orbital has a nonnegative occupation outside. -/
theorem outside_dyad_nonneg {u : ι → Space → ℝ} (hu : ∀ σ, IsMild fun a c => u σ a * u σ c) :
    0 ≤ S.outside χ fun σ a c => u σ a * u σ c := by
  have waves := S.hasWaves_γ hu
  --> waves : HasWaves (fun r => (S.seenFrom r).γ fun x1 x2 x3 => ↑(u x1 x2 * u x1 x3)) (S.wave fun σ a c => u σ a * u σ c)
  refine (waves.nonneg ((waves.hasIntegral hχ.integrable).const_mul (-1)) fun r => ?_).trans_eq
    (by rw [outside]; /-> ⊢ -1 * (∫ (q : Space), 𝓕 (fun r => ↑(χ r)) q * S.wave (fun σ a c => u σ a * u σ c) q).re + (S.wave (fun σ a c => u σ a * u σ c) 0).re = (S.wave (fun σ a c => u σ a * u σ c) 0).re - (∫ (q : Space), 𝓕 (fun r => ↑(χ r)) q * S.wave (fun σ a c => u σ a * u σ c) q).re -/ ring)
  --> r : Space
  --> ⊢ 0 ≤ -1 * (χ r * (S.seenFrom r).γ fun x1 x2 x3 => ↑(u x1 x2 * u x1 x3)) + (S.seenFrom r).γ fun x1 x2 x3 => ↑(u x1 x2 * u x1 x3)
  have positive := (S.seenFrom r).γ_dyad_nonneg (f := (u · ·))
  --> positive : (∀ (j : Fin (S.seenFrom r).N) (σ : ι), Integrable ((S.seenFrom r).integrand₁ j (Fermions.dyad fun x2 => ↑(u σ x2))) volume) → 0 ≤ (S.seenFrom r).γ fun σ => Fermions.dyad fun x2 => ↑(u σ x2)
  simp +unfoldPartialApp only [Fermions.dyad, Complex.conj_ofReal, ← Complex.ofReal_mul] at positive
  --> positive : (∀ (j : Fin S.N) (σ : ι), Integrable ((S.seenFrom r).integrand₁ j fun a c => ↑(u σ a * u σ c)) volume) → 0 ≤ (S.seenFrom r).γ fun σ a c => ↑(u σ a * u σ c)
  specialize positive fun i σ => funext (S.integrand₁_seenFrom i _ r) ▸
    (S.isDominated₁ (hu σ) i).integrable.bdd_mul (c := 1)
      (Continuous.aestronglyMeasurable (by fun_prop)) (by simp)
  --> positive : 0 ≤ (S.seenFrom r).γ fun σ a c => ↑(u σ a * u σ c)
  linear_combination mul_le_of_le_one_left positive (hχ.range r).2

/-- **An inequality with a constant term**, integrated over all translations. We use `O` inside the
container, and outside we replace its constant and its one-body part by `h`. -/
theorem outside_sub_le {O : Observable ι} (hO : O.IsPositive)
    (stable : Observable.IsPositive ⟨0, h, O.two⟩) :
    S.outside χ O.one - S.outside χ h ≤ S.mean O + (S.room χ - 1) * O.const := by
  have inner := S.hasWaves_γ (hO.one · |>.isMild)
  --> inner : HasWaves (fun r => (S.seenFrom r).γ fun x1 x2 x3 => ↑(O.one x1 x2 x3)) (S.wave O.one)
  have outer := S.hasWaves_γ (stable.one · |>.isMild)
  --> outer : HasWaves (fun r => (S.seenFrom r).γ fun x1 x2 x3 => ↑({ const := 0, one := h, two := O.two }.one x1 x2 x3)) (S.wave { const := 0, one := h, two := O.two }.one)
  have key := (outer.add (S.hasWaves_Γ hO.two)).nonneg
    ((((HasIntegral.of_integrable hχ.integrable).mul_const ((∫ k, ‖S.ψ k‖ ^ 2) * O.const)).add
      (inner.hasIntegral hχ.integrable)).sub (outer.hasIntegral hχ.integrable)) fun r => by
        --> r : Space
        --> ⊢ 0 ≤ ((χ r * ((∫ (k : Momenta S.N), ‖S.ψ k‖ ^ 2) * O.const) + χ r * (S.seenFrom r).γ fun x1 x2 x3 => ↑(O.one x1 x2 x3)) - χ r * (S.seenFrom r).γ fun x1 x2 x3 => ↑({ const := 0, one := h, two := O.two }.one x1 x2 x3)) + (((S.seenFrom r).γ fun x1 x2 x3 => ↑({ const := 0, one := h, two := O.two }.one x1 x2 x3)) + (S.seenFrom r).Γ fun x1 x2 x3 x4 x5 x6 => ↑(O.two x1 x2 x3 x4 x5 x6))
        have sum := add_nonneg (mul_nonneg (hχ.range r).1 (hO.nonneg (S.seenFrom r)))
          (mul_nonneg (sub_nonneg.2 (hχ.range r).2) (stable.nonneg (S.seenFrom r)))
        simp only [Fermions.normSq, Circle.norm_smul] at sum
        --> sum : 0 ≤ χ r * (((∫ (k : Fin S.N → Space), ‖S.ψ k‖ ^ 2) * O.const + (S.seenFrom r).γ fun x1 x2 x3 => ↑(O.one x1 x2 x3)) + (S.seenFrom r).Γ fun x1 x2 x3 x4 x5 x6 => ↑(O.two x1 x2 x3 x4 x5 x6)) + (1 - χ r) * (((∫ (k : Fin S.N → Space), ‖S.ψ k‖ ^ 2) * 0 + (S.seenFrom r).γ fun x1 x2 x3 => ↑(h x1 x2 x3)) + (S.seenFrom r).Γ fun x1 x2 x3 x4 x5 x6 => ↑(O.two x1 x2 x3 x4 x5 x6))
        linear_combination sum
  --> key : 0 ≤ (∫ (x : Space), χ x) * ((∫ (k : Momenta S.N), ‖S.ψ k‖ ^ 2) * O.const) + (∫ (q : Space), 𝓕 (fun r => ↑(χ r)) q * S.wave O.one q).re - (∫ (q : Space), 𝓕 (fun r => ↑(χ r)) q * S.wave { const := 0, one := h, two := O.two }.one q).re + (S.wave { const := 0, one := h, two := O.two }.one 0 + S.pairWave O.two 0).re
  simp only [outside, mean, room, Complex.add_re] at key ⊢
  --> key : 0 ≤ … - (∫ (q : Space), 𝓕 (fun r => ↑(χ r)) q * S.wave h q).re + ((S.wave h 0).re + (S.pairWave O.two 0).re)
  --> ⊢ (S.wave O.one 0).re - (∫ (q : Space), 𝓕 (fun r => ↑(χ r)) q * S.wave O.one q).re - ((S.wave h 0).re - (∫ (q : Space), 𝓕 (fun r => ↑(χ r)) q * S.wave h q).re) ≤ O.const + (S.wave O.one 0).re + (S.pairWave O.two 0).re + (((∫ (r : Space), χ r) * ∫ (k : Momenta S.N), ‖S.ψ k‖ ^ 2) - 1) * O.const
  linear_combination key

end IsContainer

end Jellium.Sample

end

end Jellium.Lower.Sample.Container

section Jellium.Lower.Sample.Limit

/-!
# The limit of the samples is a mixture

Let ever flatter containers hold ever more of the electrons. Then no one-body operator has a mean
outside them in the limit. Indeed, on its diagonal every kernel is that of an occupation, less a
multiple of the density. The occupation is positive outside, and the density there is small. The
rest of the kernel is small near the diagonal, so that the condition G bounds it.

Hence the limit inherits the linear inequalities of finite systems, if they are stable.

## Main statements

* `IsLimit.mean_nonneg`: every positive and stable observable has a nonnegative mean in the limit.
* `exists_mixture`: samples of bounded kinetic energy tend to a `Mixture`.
* `IsLimit.squaresLE`: its energy is no higher than theirs.
-/

open Filter Finset MeasureTheory Metric Real
open scoped Shortcuts Topology

noncomputable section

namespace Jellium.Sample

variable {ι : Type} {ν F κ E δ : ℝ} {t : Triple → ℝ} {e ρ : Space → ℝ} {S : ℕ → Sample ι}
  {χ : ℕ → Space → ℝ}

/-- Within `ε`, the container is flat, has a unit volume, and holds the electrons. -/
structure IsHeld (S : Sample ι) (χ : Space → ℝ) (ε : ℝ) : Prop extends IsContainer χ ε where
  room : |S.room χ - 1| ≤ ε
  /-- The local mean of the kernel `1` is the density, so this counts the electrons outside. -/
  leak : S.outside χ 1 ≤ ε

/-- The means of continuous kernels in the samples converge to those of `μ` and `Γ`. -/
structure IsLimit (S : ℕ → Sample ι) (μ : ι → FiniteMeasure Space) (Γ : ι → ι → ShellMeasure) :
    Prop where
  one σ {f : Space → ℝ} (hf : IsMultiplier f) (hc : Continuous f := by fun_prop) :
    Tendsto (S · |>.nOf σ f) (hyperfilter ℕ) (𝓝 (∫ k, f k ∂μ σ))
  two σ τ {w} (hw : IsKernel w) (hc : Continuous (onShell w) := by fun_prop) :
    Tendsto (S · |>.ΓOf σ τ w) (hyperfilter ℕ) (𝓝 (Γ σ τ w))

/-- Any multiple of the tolerance of the container `m` tends to zero. -/
theorem eventually_small (C : ℝ) (pos : 0 < δ) : ∀ᶠ m : ℕ in hyperfilter ℕ, C * (1 / (m + 1)) < δ :=
  Nat.hyperfilter_le_atTop <|
    (tendsto_one_div_add_atTop_nhds_zero_nat.const_mul C).eventually_lt_const (by simpa)

/-- A continuous cutoff, which is 1 on the unit ball and 0 beyond the radius 2. -/
abbrev mesa (q : Space) : ℝ := max 0 (min 1 (2 - ‖q‖))

theorem decays_mesa : Decays mesa :=
  (IsMultiplier.cutoff (w := mesa) ⟨by fun_prop, 1, by grind⟩ 2).congr (by grind)

/-- Near its diagonal, a test kernel is the occupation of an orbital `u`, less a constant, plus a
test kernel that vanishes on the diagonal. -/
theorem exists_rest {f : Space → Space → ℝ} {C : ℝ} (hf : IsTest ↿f) (le : ∀ k, |f k k| ≤ C) :
    ∃ (u : Space → ℝ) (R : Space → Space → ℝ), IsMild (fun a c => u a * u c) ∧ IsTest ↿R ∧
      (∀ k, R k k = 0) ∧ ∀ a c, ‖a - c‖ ≤ 1 → f a c + C = R a c + u a * u c := by
  have continuous := hf.continuous
  --> continuous : Continuous ↿f
  have hd := hf.converges.diagonal.decays_apply 0
  -- The square of `u` matches the diagonal. We cut its occupation off, so that the rest decays.
  --> hd : Decays fun k => f k k
  let u (k) := √(C + f k k)
  have square (k) : u k * u k = C + f k k := mul_self_sqrt (by grind [le k])
  have hu : IsMultiplier u := hd.isMultiplier.map fun x => √(C + x)
  have ends := ((decays_mesa.mul_prod hd.abs).comp fun k : Space × Space => (k.1 - k.2, k.1)).add
    ((decays_mesa.mul_prod hd.abs).comp fun k : Space × Space => (k.1 - k.2, k.2))
  --> ends : Decays fun x => mesa (x.1 - x.2, x.1).1 * |f (x.1 - x.2, x.1).2 (x.1 - x.2, x.1).2| + mesa (x.1 - x.2, x.2).1 * |f (x.1 - x.2, x.2).2 (x.1 - x.2, x.2).2|
  refine ⟨u, fun a c => f a c + mesa (a - c) * (C - u a * u c),
    ⟨(hu.comp _).mul' (hu.comp _), by fun_prop⟩,
    ⟨hf.add (ends.mono (by fun_prop) fun (a, c) => ?_), by fun_prop⟩,
    fun _ => by norm_num [mesa, square], by grind⟩
  -- The product `u a * u c` lies between the two squares.
  --> x✝ : Space × Space;  a c : Space
  --> ⊢ |mesa ((a, c).1 - (a, c).2) * (C - u (a, c).1 * u (a, c).2)| ≤ mesa ((a, c).1 - (a, c).2, (a, c).1).1 * |f ((a, c).1 - (a, c).2, (a, c).1).2 ((a, c).1 - (a, c).2, (a, c).1).2| + mesa ((a, c).1 - (a, c).2, (a, c).2).1 * |f ((a, c).1 - (a, c).2, (a, c).2).2 ((a, c).1 - (a, c).2, (a, c).2).2|
  rw [abs_mul, abs_of_nonneg (le_max_left ..), ← mul_add]
  --> ⊢ mesa ((a, c).1 - (a, c).2) * |C - u (a, c).1 * u (a, c).2| ≤ … * (… + …)
  gcongr
  --> ⊢ |C - u (a, c).1 * u (a, c).2| ≤ … + …
  obtain h | h := le_total (u a) (u c) <;>
    grind [square a, square c, mul_le_mul_of_nonneg_left h (sqrt_nonneg (C + f a a)),
      mul_le_mul_of_nonneg_left h (sqrt_nonneg (C + f c c))]

namespace IsLimit

variable {μ : ι → FiniteMeasure Space} {Γ : ι → ι → ShellMeasure} (h : IsLimit S μ Γ)
include h

/-- If a rearrangement of the momenta and species multiplies the means of every sample by `r`, it
does so in the limit. -/
theorem symmetric {σ τ σ' τ' : ι} (r : ℝ) (L : Space → Space → Space → Space → Triple)
    (eq : ∀ m {t}, IsMultiplier t →
      (S m).ΓOf σ' τ' (fun a b c d => t (L a b c d)) = r * (S m).ΓOf σ τ fun _ b c d => t (b, c, d))
    (ht : Decays t) (hL :
        letI M (k : Triple) := L (k.2.1 + k.2.2 - k.1) k.1 k.2.1 k.2.2
        IsSubstitution M ∧ Continuous M := by exact ⟨by substitution, by fun_prop⟩) :
    Γ σ' τ' (fun a b c d => t (L a b c d)) = r * Γ σ τ fun _ b c d => t (b, c, d) :=
  ht.induction (fun _ ht ct => tendsto_nhds_unique (h.two _ _ (ht.comp _ hL.1) (ct.comp hL.2))
      (((h.two _ _ ht ct).const_mul r).congr fun m => (eq m ht.isMultiplier).symm))
    fun _ _ limit eq => tendsto_nhds_unique (((Γ _ _).tendsto (limit.comp _ hL.1)).congr eq)
      (((Γ _ _).tendsto limit).const_mul r)

variable [Fintype ι]

/-! ### The inequalities -/

section Held

open Observable

variable {O : Observable ι} {f : ι → Space → Space → ℝ}
  (held : ∀ m, (S m).IsHeld (χ m) (1 / (m + 1)))

/-- The means of an observable converge, since its kernels are test functions. -/
theorem tendsto_mean (hO : O.IsPositive) :
    Tendsto (S · |>.mean O) (hyperfilter ℕ) (𝓝 (O.mean μ Γ)) := by
  simp only [mean_eq _ hO]
  --> ⊢ Tendsto (fun x => O.const + ∑ σ, (((S x).nOf σ fun k => O.one σ k k) + ∑ τ, (S x).ΓOf σ τ (O.two σ τ))) (↑(hyperfilter ℕ)) (𝓝 (O.mean μ Γ))
  refine .const_add _ <| tendsto_finsetSum _ fun σ _ => .add ?_ <| tendsto_finsetSum _ fun τ _ => ?_
  --> σ : ι;  x✝ : σ ∈ univ
  --> ⊢ Tendsto (fun x => (S x).nOf σ fun k => O.one σ k k) (↑(hyperfilter ℕ)) (𝓝 (∫ (k : Space), O.one σ k k ∂↑(μ σ)))
  · have ⟨decays, _⟩ := hO.one σ
    --> decays : Decays ↿(O.one σ);  continuous✝ : Continuous ↿(O.one σ)
    exact h.one σ (decays.converges.diagonal.decays_apply 0).isMultiplier
  --> σ : ι;  x✝¹ : σ ∈ univ;  τ : ι;  x✝ : τ ∈ univ
  --> ⊢ Tendsto (fun x => (S x).ΓOf σ τ (O.two σ τ)) (↑(hyperfilter ℕ)) (𝓝 (↑(Γ σ τ) (O.two σ τ)))
  · have ⟨decays, _⟩ := hO.two σ τ
    --> decays : Decays ↿(O.two σ τ);  continuous✝ : Continuous ↿(O.two σ τ)
    exact h.two σ τ (decays.converges.onShell.decays_apply 0)

include held

/-- In the limit, the mean of `O` is at least that of a one-body operator outside the containers. -/
theorem outside_sub_lt (hO : O.IsPositive) (stable : IsPositive ⟨0, f, O.two⟩)
    (lt : O.mean μ Γ < δ) :
    ∀ᶠ m in hyperfilter ℕ, (S m).outside (χ m) O.one - (S m).outside (χ m) f < δ := by
  obtain ⟨c, lt, gt⟩ := exists_between lt
  --> c : ℝ;  lt : O.mean μ Γ < c;  gt : c < δ
  filter_upwards [(h.tendsto_mean hO).eventually_lt_const lt,
    eventually_small |O.const| (sub_pos.2 gt)] with m mean small
  --> m : ℕ;  mean : (S m).mean O < c;  small : |O.const| * (1 / (↑m + 1)) < δ - c
  grw [(held m).outside_sub_le _ hO stable, le_abs_self (_ * _), abs_mul, (held m).room]
  --> ⊢ (S m).mean O + 1 / (↑m + 1) * |O.const| < δ
  linarith

/-- A kernel that vanishes on its diagonal has no negative mean outside, in the limit. -/
theorem lt_outside_of_diagonal (hf : ∀ σ, IsTest ↿(f σ)) (zero : ∀ σ k, f σ k k = 0) (pos : 0 < δ) :
    ∀ᶠ m in hyperfilter ℕ, -δ < (S m).outside (χ m) f := by
  obtain ⟨e, he, unit, ce⟩ := exists_decays_normalised
  -- If we cut it off ever closer to the diagonal, it tends to zero, and so does its square.
  --> e : Space → ℝ;  he : Decays e;  unit : ∫ (p : Space), e p * e p = 1;  ce : Continuous e
  let T (n : ℕ) (σ) (k : Triple) := mesa ((n : ℝ) • (k.1 - k.2.2)) * (e k.2.1 * f σ k.1 k.2.2)
  have limit (σ) : Approaches True (T · σ) fun _ => 0 := by
    have ⟨decays, _⟩ := hf σ
    --> decays : Decays ↿(f σ);  continuous✝ : Continuous ↿(f σ)
    have key := ((he.mul_prod decays).comp fun k : Triple => (k.2.1, k.1, k.2.2)).converges
    --> key : Converges (fun x x_1 => e (x_1.2.1, x_1.1, x_1.2.2).1 * ↿(f σ) (x_1.2.1, x_1.1, x_1.2.2).2) fun x => e (x.2.1, x.1, x.2.2).1 * ↿(f σ) (x.2.1, x.1, x.2.2).2
    have ⟨C, pos, c, hc, le⟩ := key.le_exp
    --> C : ℝ;  pos : C ≥ 0;  c : ℝ;  hc : c > 0
    --> le : ∀ (m : ℕ) (x : Triple), |e (x.2.1, x.1, x.2.2).1 * ↿(f σ) (x.2.1, x.1, x.2.2).2| ≤ C * rexp (-c * ‖x‖)
    refine ⟨⟨fun _ => by fun_prop, ⟨C, pos, c, hc, fun n k => ?_⟩, fun k => ?_⟩,
      fun _ _ => by fun_prop⟩
    --> n : ℕ;  k : Triple  ⊢ |T n σ k| ≤ C * rexp (-c * ‖k‖)
    · exact (norm_mul_le_of_le (α := ℝ) (show |_| ≤ 1 by grind) (le n k)).trans_eq (one_mul _)
    --> k : Triple  ⊢ Tendsto (fun x => T x σ k) atTop (𝓝 0)
    obtain eq | ne := eq_or_ne k.1 k.2.2
    --> eq : k.1 = k.2.2
    · simp [T, eq, zero]
    --> ne : k.1 ≠ k.2.2
    refine tendsto_nhds_of_eventually_eq <| ((tendsto_natCast_atTop_atTop.atTop_mul_const
      (norm_sub_pos_iff.2 ne)).eventually_ge_atTop 2).mono fun n far => by simp [T, norm_smul, far]
  --> limit : ∀ (σ : ι), Approaches True (fun x => T x σ) fun x => 0
  have shift : IsTest (-δ * e ·) := ⟨he.const_mul _, by fun_prop⟩
  obtain ⟨n, small⟩ := ((tends_G shift.approaches limit).mean μ Γ
    |>.eventually_lt_const (u := 2 * (δ * δ)) (by
      --> ⊢ (G (fun x => -δ * e x) fun σ x => 0).mean μ Γ < 2 * (δ * δ)
      simp [Observable.mean, G, Fermions.meanField, Fermions.collision, Fermions.ring,
        ShellMeasure.toFun, onShell, mul_mul_mul_comm δ, integral_const_mul, unit, pos])).exists
  -- The condition G bounds its mean by that square, and a flat container doesn't notice the cutoff.
  --> n : ℕ;  small : (G (fun x => -δ * e x) (T n)).mean μ Γ < 2 * (δ * δ)
  have positive {g} (hg) := isPositive_G (f := g) hg (limit · |>.isTest n)
  --> positive : ∀ {g : Space → ℝ}, IsTest g → (G g (T n)).IsPositive
  filter_upwards [eventually_small n one_pos,
      h.outside_sub_lt held (positive shift) ((positive .zero).of_const (by simp [G])) small]
    with m flat lt
  --> m : ℕ;  flat : ↑n * (1 / (↑m + 1)) < 1
  --> lt : (S m).outside (χ m) (G (fun x => -δ * e x) (T n)).one - (S m).outside (χ m) (G (fun x => 0) (T n)).one < 2 * (δ * δ)
  rw [(held m).outside_eq _ (by positivity) ((positive .zero).one · |>.isMild) (hf · |>.isMild)
    (-2 * δ) fun σ a c near => ?_] at lt
  --> lt : … + -2 * δ * (S m).outside (χ m) f - (S m).outside (χ m) (G (fun x => 0) (T n)).one < 2 * (δ * δ)
  · exact lt_of_mul_lt_mul_left (by linarith) pos.le
  --> σ : ι;  a c : Space;  near : ‖a - c‖ ≤ 1 / (↑m + 1)
  --> ⊢ (G (fun x => -δ * e x) (T n)).one σ a c = (G (fun x => 0) (T n)).one σ a c + -2 * δ * f σ a c
  have one : mesa ((n : ℝ) • (a - c)) = 1 := by
    grind [norm_smul_of_nonneg n.cast_nonneg (a - c), mul_le_mul_of_nonneg_left near n.cast_nonneg]
  simp [G, Fermions.meanField, T, one, mul_assoc δ, ← mul_assoc (e _), integral_neg,
    integral_const_mul, integral_mul_const, unit]
  --> ⊢ -(2 * (δ * f σ a c)) + Fermions.collision (fun k => mesa (↑n • (k.1 - k.2.2)) * (e k.2.1 * f σ k.1 k.2.2)) (fun k => mesa (↑n • (k.1 - k.2.2)) * (e k.2.1 * f σ k.1 k.2.2)) a c = Fermions.collision (fun k => mesa (↑n • (k.1 - k.2.2)) * (e k.2.1 * f σ k.1 k.2.2)) (fun k => mesa (↑n • (k.1 - k.2.2)) * (e k.2.1 * f σ k.1 k.2.2)) a c + -(2 * δ * f σ a c)
  ring

/-- **No test kernel has a mean outside**, in the limit. We state this for one sign. -/
theorem lt_outside (hf : ∀ σ, IsTest ↿(f σ)) (pos : 0 < δ) :
    ∀ᶠ m in hyperfilter ℕ, -δ < (S m).outside (χ m) f := by
  -- Split off an occupation, and a multiple `D` of the density.
  choose C le using (hf · |>.bounded)
  --> C : ι → ℝ;  le : ∀ (x : ι) (x_1 : Space × Space), |↿(f x) x_1| ≤ C x
  obtain ⟨D, most⟩ := Finite.exists_le C
  --> D : ℝ;  most : ∀ (i : ι), C i ≤ D
  choose u R hu hR zero eq using fun σ =>
    exists_rest (hf σ) fun k => (le σ (k, k)).trans ((most σ).trans (le_abs_self D))
  --> u : ι → Space → ℝ;  R : ι → Space → Space → ℝ;  hu : ∀ (σ : ι), IsMild fun a c => u σ a * u σ c
  --> hR : ∀ (σ : ι), IsTest ↿(R σ);  zero : ∀ (σ : ι) (k : Space), R σ k k = 0
  --> eq : ∀ (σ : ι) (a c : Space), ‖a - c‖ ≤ 1 → f σ a c + |D| = R σ a c + u σ a * u σ c
  filter_upwards [h.lt_outside_of_diagonal held hR zero (half_pos pos),
    eventually_small |D| (half_pos pos)] with m rest small
  -- Outside, that occupation is nonnegative, while the density and the rest are small.
  --> m : ℕ;  rest : -(δ / 2) < (S m).outside (χ m) R;  small : |D| * (1 / (↑m + 1)) < δ / 2
  have left := (held m).outside_eq (S m) (g := 1) (by positivity) (hf · |>.isMild)
    (fun _ => .one) |D| fun _ _ _ _ => rfl
  --> left : ((S m).outside (χ m) fun x x_1 x_2 => f x x_1 x_2 + |D| * 1 x x_1 x_2) = (S m).outside (χ m) f + |D| * (S m).outside (χ m) 1
  rw [(held m).outside_eq _ (by positivity) (hR · |>.isMild) hu 1 fun σ a c near => by
    --> σ : ι;  a c : Space;  near : ‖a - c‖ ≤ 1 / (↑m + 1)
    --> ⊢ f σ a c + |D| * 1 σ a c = R σ a c + 1 * (u σ a * u σ c)
    simpa using eq σ a c (near.trans (div_le_self zero_le_one (by simp)))] at left
  --> left : ((S m).outside (χ m) R + 1 * (S m).outside (χ m) fun σ a c => u σ a * u σ c) = …
  linear_combination left + rest + small + |D| * (held m).leak +
    (held m).outside_dyad_nonneg (S m) hu

/-- **A linear inequality for finite systems passes to the limit**, if its kernels are real test
functions and it is stable. -/
theorem mean_nonneg (hO : O.IsPositive) (stable : O.IsStable) : 0 ≤ O.mean μ Γ := by
  obtain ⟨f, stable⟩ := stable
  --> f : ι → Space → Space → ℝ;  stable : { const := 0, one := f, two := O.two }.IsPositive
  by_contra! negative
  --> negative : O.mean μ Γ < 0  ⊢ False
  obtain ⟨δ, lt, negative⟩ := exists_between negative
  --> δ : ℝ;  lt : O.mean μ Γ < δ;  negative : δ < 0
  obtain ⟨m, below, above⟩ := ((h.outside_sub_lt held hO stable lt).and <|
    h.lt_outside (f := O.one - f) held
      (fun σ => ((hO.one σ).approaches.sub (stable.one σ).approaches).isTest 0)
      (neg_pos.2 negative)).exists
  --> m : ℕ;  below : (S m).outside (χ m) O.one - (S m).outside (χ m) f < δ
  --> above : - -δ < (S m).outside (χ m) (O.one - f)
  rw [(held m).outside_eq _ (by positivity) (hO.one · |>.isMild) (stable.one · |>.isMild) (-1)
    (by simp [sub_eq_add_neg])] at above
  --> above : - -δ < (S m).outside (χ m) O.one + -1 * (S m).outside (χ m) { const := 0, one := f, two := O.two }.one
  linarith

end Held

/-! ### The energy -/

/-- The one-body means, summed over the species, converge. -/
theorem total_one {f : Space → ℝ} (hf : IsMultiplier f) (hc : Continuous f := by fun_prop) :
    Tendsto (S · |>.n f) (hyperfilter ℕ) (𝓝 (∫ k, f k ∂∑ σ, (μ σ).toMeasure)) := by
  rw [integral_finsetSum_measure fun _ _ => by simpa using hf.integrable (integrable_const 1)]
  --> ⊢ Tendsto (fun x => (S x).n f) (↑(hyperfilter ℕ)) (𝓝 (∑ i, ∫ (a : Space), f a ∂↑(μ i)))
  exact (tendsto_finsetSum _ fun σ _ => h.one σ hf).congr fun _ => sum_members ..

/-- The two-body means, summed over the species, converge. -/
theorem total_two {w} (hw : IsKernel w) (hc : Continuous (onShell w) := by fun_prop) :
    Tendsto (S · |>.Γ w) (hyperfilter ℕ) (𝓝 (∑ σ, ∑ τ, Γ σ τ w)) :=
  (tendsto_finsetSum _ fun σ _ => tendsto_finsetSum _ fun τ _ => h.two σ τ hw hc).congr
    fun _ => sum_ΓOf ..

/-- Some kinetic energy may escape to infinity, but none can appear. -/
theorem kinetic_le {T : ℕ → ℝ} (limit : Tendsto T (hyperfilter ℕ) (𝓝 E))
    (le : ∀ m, (S m).n (‖·‖ ^ 2) ≤ T m) :
    let μ := ∑ σ, (μ σ).toMeasure
    Integrable (‖·‖ ^ 2) μ ∧ ∫ k, ‖k‖ ^ 2 ∂μ ≤ E := by
  intro μ
  --> h : IsLimit S μ✝ Γ;  μ : Measure Space
  --> ⊢ Integrable (fun x => ‖x‖ ^ 2) μ ∧ ∫ (k : Space), ‖k‖ ^ 2 ∂μ ≤ E
  have cover := aecover_closedBall (μ := μ) (x := 0) tendsto_id
  -- Cap the kinetic energy at `R ^ 2`, so that its means converge. Then let `R` grow.
  --> cover : AECover μ atTop fun i => closedBall 0 (id i)
  have each (R : ℝ) : ∫ k in closedBall 0 R, ‖k‖ ^ 2 ∂μ ≤ E := by
    have eq (k : Space) := abs_of_nonneg (le_min (sq_nonneg ‖k‖) (sq_nonneg R))
    --> eq : ∀ (k : Space), |min (‖k‖ ^ 2) (R ^ 2)| = min (‖k‖ ^ 2) (R ^ 2)
    have hf : IsMultiplier _ := ⟨by fun_prop, _, fun k => (eq k).trans_le (min_le_right ..)⟩
    --> hf : IsMultiplier fun k => min (‖k‖ ^ 2) (R ^ 2)
    refine .trans ?_ (le_of_tendsto_of_tendsto' (h.total_one hf) limit fun m =>
      ((S m).n_le (f := fun k => min (‖k‖ ^ 2) (R ^ 2)) _ 0 1 (by simp [eq])).trans
        (by simpa using le m))
    --> ⊢ ∫ (k : Space) in closedBall 0 R, ‖k‖ ^ 2 ∂μ ≤ ∫ (k : Space), min (‖k‖ ^ 2) (R ^ 2) ∂∑ σ, ↑(μ✝ σ)
    exact (setIntegral_congr_fun measurableSet_closedBall
      fun k hk => (min_eq_left (by grw [mem_closedBall_zero_iff.1 hk])).symm).trans_le
      (setIntegral_le_integral
        (by simpa using hf.integrable (integrable_const 1)) (.of_forall fun _ => by positivity))
  have int := cover.integrable_of_integral_bounded_of_nonneg_ae E
    (fun R => ContinuousOn.integrableOn_compact (isCompact_closedBall ..) (by fun_prop))
    (.of_forall fun _ => sq_nonneg _) (.of_forall each)
  --> int : Integrable (fun x => ‖x‖ ^ 2) μ
  exact ⟨int, le_of_tendsto' (cover.integral_tendsto_of_countably_generated int) each⟩

/-- If the two squares prove no energy above `E` in any sample, they don't in the limit either. -/
theorem squaresLE (hκ : 0 < κ) (he : IsMultiplier e) (ce : Continuous e)
    (low : ∀ m, SquaresLE (S m).n (S m).Γ κ ρ e E) :
    SquaresLE (integral (∑ σ, (μ σ).toMeasure)) (∑ σ, ∑ τ, Γ σ τ ·) κ ρ e E := by
  intro w hw B hB odd
  -- Write the current as `A - Aᵀ`, so that the induction needn't preserve its antisymmetry.
  --> w : TwoBody;  hw : IsPairSquare ρ w;  B : Space × Space → ℝ;  hB : Decays B
  --> odd : ∀ (p q : Space), B (p, q) = -B (q, p)
  --> ⊢ κ * ∫ (x : Space), ‖x‖ ^ 2 ∂∑ σ, ↑(μ σ) + (fun x => ∑ σ, ∑ τ, ↑(Γ σ τ) x) w + plasmonSquare (integral (∑ σ, ↑(μ σ))) (fun x => ∑ σ, ∑ τ, ↑(Γ σ τ) x) e B ≤ E
  obtain ⟨A, hA, rfl⟩ : ∃ A, Decays A ∧ B = fun k => A k - A (k.2, k.1) :=
    ⟨_, hB.const_mul 2⁻¹, funext fun k => by linarith [odd k.1 k.2]⟩
  --> ⊢ (… + plasmonSquare (integral (∑ σ, ↑(μ σ))) (fun x => ∑ σ, ∑ τ, ↑(Γ σ τ) x) e fun k => A k - A (k.2, k.1)) ≤ E
  clear hB odd
  obtain ⟨_, _, le⟩ := he
  --> measurable✝ : Measurable e;  le : ∀ (x : Space), |e x| ≤ w✝
  have terms {A a} (h : Converges A a) :=
    have odd := h.sub (h.comp fun k : Space × Space => (k.2, k.1))
    have swap := odd.comp fun k : Space × Space => (k.2, k.1)
    And.intro (swap.bdd_mul fun k => le (k.1 - k.2)) <| And.intro (swap.mul swap) <|
      (odd.mul_prod odd).comp fun k : Triple => ((k.2.1, k.2.1 + k.2.2 - k.1), k.1, k.2.2)
  simp only [← sq] at terms
  refine hA.induction (fun A hA cA => ?_)
    fun _ _ limit => le_of_tendsto' (x := atTop) (.const_add _ ?_)
  -- For a continuous `A` the two squares converge, and the kinetic energy can only drop.
  --> hA✝ : Decays A✝;  cA : Continuous A
  · obtain ⟨first, second, third⟩ := terms hA.converges
    --> first : Converges (fun m x => e (x.1 - x.2) * (A (x.2, x.1) - A (x.1, x.2))) fun x => e (x.1 - x.2) * (A (x.2, x.1) - A (x.1, x.2))
    --> second : Converges (fun m x => (A (x.2, x.1) - A (x.1, x.2)) ^ 2) fun x => (A (x.2, x.1) - A (x.1, x.2)) ^ 2
    --> third : Converges (fun m x => (A (x.2.1, x.2.1 + x.2.2 - x.1) - A (x.2.1 + x.2.2 - x.1, x.2.1)) * (A (x.1, x.2.2) - A (x.2.2, x.1))) fun x => (A (x.2.1, x.2.1 + x.2.2 - x.1) - A (x.2.1 + x.2.2 - x.1, x.2.1)) * (A (x.1, x.2.2) - A (x.2.2, x.1))
    have one {f} (hf : Decays f) (hc) :=
      h.total_one hf.integral.isMultiplier (hf.continuous_integral hc)
    --> one : ∀ {f : Space × Space → ℝ}, Decays f → Continuous f → Tendsto (fun x => (S x).n fun x => ∫ (p : Space), f (x, p)) (↑(hyperfilter ℕ)) (𝓝 (∫ (k : Space), ∫ (p : Space), f (k, p) ∂∑ σ, ↑(μ σ)))
    replace low (m) := low m hw (hA.sub hA.swap) (by simp)
    --> low : ∀ (m : ℕ), ((κ * (S m).n fun x => ‖x‖ ^ 2) + (S m).Γ w + plasmonSquare (S m).n (S m).Γ e fun x => A x - A (x.2, x.1)) ≤ E
    simp only [add_assoc, ← le_sub_iff_add_le, ← le_div_iff₀' hκ] at low ⊢
    --> low : ∀ (m : ℕ), ((S m).n fun x => ‖x‖ ^ 2) ≤ (E - ((S m).Γ w + …)) / κ
    --> ⊢ ∫ (x : Space), ‖x‖ ^ 2 ∂∑ σ, ↑(μ σ) ≤ (E - (∑ σ, ∑ τ, ↑(Γ σ τ) w + …)) / κ
    exact (h.kinetic_le (.div_const
      (.const_sub _ (.add (h.total_two hw.isKernel hw.continuous)
        (.sub (((one (first.decays_apply 0) (by fun_prop)).const_mul 2).sub
            (one (second.decays_apply 0) (by fun_prop)))
          (h.total_two (third.decays_apply 0))))) _) low).2
  --> x✝¹ : ℕ → Space × Space → ℝ;  limit : Converges x✝¹ x✝
  --> ⊢ Tendsto (fun m => plasmonSquare (integral (∑ σ, ↑(μ σ))) (fun x => ∑ σ, ∑ τ, ↑(Γ σ τ) x) e fun k => x✝¹ m k - x✝¹ m (k.2, k.1)) atTop (𝓝 (plasmonSquare (integral (∑ σ, ↑(μ σ))) (fun x => ∑ σ, ∑ τ, ↑(Γ σ τ) x) e fun k => x✝ k - x✝ (k.2, k.1)))
  · obtain ⟨first, second, third⟩ := terms limit
    --> first : Converges (fun m x => e (x.1 - x.2) * (x✝¹ m (x.2, x.1) - x✝¹ m (x.1, x.2))) fun x => e (x.1 - x.2) * (x✝ (x.2, x.1) - x✝ (x.1, x.2))
    --> second : Converges (fun m x => (x✝¹ m (x.2, x.1) - x✝¹ m (x.1, x.2)) ^ 2) fun x => (x✝ (x.2, x.1) - x✝ (x.1, x.2)) ^ 2
    --> third : Converges (fun m x => (x✝¹ m (x.2.1, x.2.1 + x.2.2 - x.1) - x✝¹ m (x.2.1 + x.2.2 - x.1, x.2.1)) * (x✝¹ m (x.1, x.2.2) - x✝¹ m (x.2.2, x.1))) fun x => (x✝ (x.2.1, x.2.1 + x.2.2 - x.1) - x✝ (x.2.1 + x.2.2 - x.1, x.2.1)) * (x✝ (x.1, x.2.2) - x✝ (x.2.2, x.1))
    exact (((first.integral.tendsto_integral _).const_mul 2).sub
      (second.integral.tendsto_integral _)).sub
      (tendsto_finsetSum _ fun σ _ => tendsto_finsetSum _ fun τ _ => (Γ σ τ).tendsto third)

end IsLimit

/-- **The thermodynamic limit.** Samples in ever better containers tend to a mixture, if their
kinetic energy stays bounded. -/
theorem exists_mixture [Fintype ι] (held : ∀ m, (S m).IsHeld (χ m) (1 / (m + 1)))
    (count : ∀ m, (S m).n 1 = F) (kinetic : ∀ m, (S m).n (‖·‖ ^ 2) ≤ E) :
    ∃ M : Mixture ι, IsLimit S M.μ M.Γ := by
  choose μ one using exists_limit_n S count kinetic
  --> μ : ι → FiniteMeasure Space
  --> one : ∀ (σ : ι) (f : Space → ℝ), IsMultiplier f → Continuous f → Tendsto (fun x => (S x).nOf σ f) (↑(hyperfilter ℕ)) (𝓝 (∫ (k : Space), f k ∂↑(μ σ)))
  choose Γ two using exists_limit_Γ S count
  --> Γ : ι → ι → ShellMeasure
  --> two : ∀ (σ τ : ι) (w : TwoBody), IsKernel w → Continuous (onShell w) → Tendsto (fun x => (S x).ΓOf σ τ w) (↑(hyperfilter ℕ)) (𝓝 (↑(Γ σ τ) w))
  have h : IsLimit S μ Γ := ⟨one, two⟩
  refine ⟨⟨μ, Γ,
    by simpa using integrable_finsetSum_measure.1 (h.kinetic_le tendsto_const_nhds kinetic).1,
    fun σ τ w hw => ?_, fun σ τ w hw => ?_, fun σ w hw => ?_, h.mean_nonneg held⟩, h⟩
  -- It inherits their three symmetries.
  --> σ τ : ι;  w : TwoBody;  hw : IsKernel w  ⊢ (↑(Γ τ σ) fun a b c d => w b a d c) = ↑(Γ σ τ) w
  · simpa [ShellMeasure.toFun, onShell, add_comm] using h.symmetric 1 (fun a _ c d => (a, d, c))
      (fun m _ ht => by rw [one_mul, ← (S m).ΓOf_swap σ τ ht]) hw
  --> σ τ : ι;  w : TwoBody;  hw : IsKernel w  ⊢ (↑(Γ σ τ) fun a b c d => w c d a b) = ↑(Γ σ τ) w
  · simpa [ShellMeasure.toFun, onShell] using h.symmetric 1 (fun a b _ d => (d, a, b))
      (fun m t ht => by
        --> m : ℕ;  t : Triple → ℝ;  ht : IsMultiplier t
        --> ⊢ ((S m).ΓOf σ τ fun a b c d => t (d, a, b)) = 1 * (S m).ΓOf σ τ fun x b c d => t (b, c, d)
        rw [one_mul, ΓOf, ΓOf, (S m).Γ_comm (w := fun _ b c d => t (b, c, d)) ht]) hw
  --> σ : ι;  w : TwoBody;  hw : IsKernel w  ⊢ (↑(Γ σ σ) fun a b c d => w a b d c) = -↑(Γ σ σ) w
  · simpa [ShellMeasure.toFun, onShell, add_comm] using h.symmetric (-1) (fun _ b c d => (b, d, c))
      (fun m _ ht => by rw [neg_one_mul, ← (S m).ΓOf_exchange σ ht]) hw

/-- The two squares ignore the species, so they see only the average of a mixture. -/
theorem squaresLE_average [Fintype ι] {M : Mixture ι} {G : Gas ν F} (h : M.HasAverage G)
    (low : SquaresLE (integral (∑ σ, (M.μ σ).toMeasure)) (∑ σ, ∑ τ, M.Γ σ τ ·) κ ρ e (ν * E)) :
    SquaresLE (fun f => ∫ k, G.n k * f k) G.Γ κ ρ e E := fun w hw B hB odd => by
  --> ⊢ (κ * (fun f => ∫ (k : Space), G.n k * f k) fun x => ‖x‖ ^ 2) + ↑G.Γ w + plasmonSquare (fun f => ∫ (k : Space), G.n k * f k) (↑G.Γ) e B ≤ E
  have current : IsKernel fun a b c d => B (c, a) * B (b, d) := hB.oneBodyProduct hB false
  specialize low hw hB odd
  --> low : κ * ∫ (x : Space), ‖x‖ ^ 2 ∂∑ σ, ↑(M.μ σ) + (fun x => ∑ σ, ∑ τ, ↑(M.Γ σ τ) x) w + plasmonSquare (integral (∑ σ, ↑(M.μ σ))) (fun x => ∑ σ, ∑ τ, ↑(M.Γ σ τ) x) e B ≤ ν * E
  simp only [plasmonSquare, h.integral_eq, h.Γ hw.isKernel, h.Γ current] at low ⊢
  --> low : κ * (ν * ∫ (k : Space), G.n k * ‖k‖ ^ 2) + ν * ↑G.Γ w + ((2 * (ν * ∫ (k : Space), G.n k * ∫ (q : Space), e (k - q) * B (q, k)) - ν * ∫ (k : Space), G.n k * ∫ (q : Space), B (q, k) ^ 2) - ν * ↑G.Γ fun k₁ k₂ k₃ k₄ => B (k₃, k₁) * B (k₂, k₄)) ≤ ν * E
  --> ⊢ (κ * ∫ (k : Space), G.n k * ‖k‖ ^ 2) + ↑G.Γ w + (((2 * ∫ (k : Space), G.n k * ∫ (q : Space), e (k - q) * B (q, k)) - ∫ (k : Space), G.n k * ∫ (q : Space), B (q, k) ^ 2) - ↑G.Γ fun k₁ k₂ k₃ k₄ => B (k₃, k₁) * B (k₂, k₄)) ≤ E
  exact le_of_mul_le_mul_left (by linarith) (show 0 < ν by grind [G.spins])

end Jellium.Sample

end

end Jellium.Lower.Sample.Limit

section Jellium.Lower.Sample.Transform

/-!
# From positions to momenta

The Fourier transform of a state is a sample. A shift of its momenta multiplies the state by a plane
wave. So by Plancherel's theorem, the two squares and the leak from the container are bounded by the
means of functions of the positions. Momenta are in units of `β`.

## Main statements

* `exists_isTransform`: the transform exists, and its second moment is the kinetic energy.
* `IsTransform.hasIntegral_transfer`, `IsTransform.exists_fluctuation` and
  `IsTransform.hasIntegral_outside` treat the repulsion, the waves of the density, and the leak.
-/

open Finset MeasureTheory Real
open scoped BoundedContinuousFunction ComplexConjugate FourierTransform RealInnerProductSpace
open scoped SchwartzMap Shortcuts

noncomputable section

namespace Jellium.Sample

attribute [-simp] Complex.inner

variable {ι : Type} {N up : ℕ} {β a : ℝ}

/-- A plane wave for each electron. -/
def planeWave (β : ℝ) (k x : Fin N → Space) : ℂ := ∏ i, fourierWave (x i) (β • k i)

/-- The Fourier transform of `F ψ`. -/
def toMomenta (β : ℝ) (ψ : (Fin N → Space) → ℝ) (F : (Fin N → Space) → ℂ) (k : Momenta N) : ℂ :=
  ∫ x, planeWave β k x * F x * ψ x

@[fun_prop]
theorem continuous_planeWave (k : Momenta N) : Continuous (planeWave β k) := by
  unfold planeWave
  --> ⊢ Continuous fun x => ∏ i, fourierWave (x i) (β • k i)
  fun_prop

/-- Shifting the momentum of one electron multiplies the state by a plane wave in its position. -/
theorem toMomenta_push (ψ F) (k : Momenta N) (i : Fin N) (q : Space) :
    toMomenta β ψ F (k + push i q) =
      toMomenta β ψ (fun x => fourierWave (β • q) (x i) * F x) k := by
  have zero (x) : fourierWave x 0 = 1 := by simp [fourierWave]
  simp only [toMomenta, planeWave, Pi.add_apply, smul_add, fourierWave_add, prod_mul_distrib]
  --> ⊢ ∫ (x : Fin N → Space), ((∏ x_1, fourierWave (x x_1) (β • k x_1)) * ∏ x_1, fourierWave (x x_1) (β • push i q x_1)) * F x * ↑(ψ x) = ∫ (x : Fin N → Space), (∏ i, fourierWave (x i) (β • k i)) * (fourierWave (β • q) (x i) * F x) * ↑(ψ x)
  simp [apply_ite (fourierWave _), zero, mul_assoc, fourierWave_comm (β • q)]

/-- A linear change of variables multiplies all integrals by one positive constant. -/
theorem exists_jacobian {U V : Type} [NormedAddCommGroup U] [NormedSpace ℝ U] [MeasureSpace U]
    [BorelSpace U] [(volume : Measure U).IsAddHaarMeasure] [NormedAddCommGroup V] [NormedSpace ℝ V]
    [FiniteDimensional ℝ V] [MeasureSpace V] [BorelSpace V] [(volume : Measure V).IsAddHaarMeasure]
    (L : U ≃L[ℝ] V) :
    ∃ c > (0 : ℝ), ∀ {E : Type} [NormedAddCommGroup E] [NormedSpace ℝ E] (f : V → E),
      ∫ x, f (L x) = c • ∫ y, f y ∧ (Integrable f → Integrable (f <| L ·)) :=
  have h : MeasurePreserving L volume _ :=
    ⟨L.continuous.measurable, Measure.isAddLeftInvariant_eq_smul _ volume⟩
  ⟨_, NNReal.coe_pos.2 (Measure.addHaarScalarFactor_pos_of_isAddHaarMeasure (volume.map L) volume),
    fun f => ⟨(h.integral_comp L.toHomeomorph.measurableEmbedding f).trans
        (integral_smul_nnreal_measure ..),
      fun int => h.integrable_comp_of_integrable int.smul_measure_nnreal⟩⟩

/-- `φ` is the transform of `ψ`, and its positions have the density `P`. -/
structure IsTransform (φ : Momenta N → ℂ) (β : ℝ) (ψ P : (Fin N → Space) → ℝ) : Prop where
  density : Integrable P
  integrable {F : _ → ℂ} : Continuous F → Integrable fun x => F x * ψ x
  eq : φ = toMomenta β ψ 1
  plancherel (F G) (hF : Continuous F := by fun_prop) (hG : Continuous G := by fun_prop) :
    HasIntegral (fun k => ⟪toMomenta β ψ F k, toMomenta β ψ G k⟫) (∫ x, P x * ⟪F x, G x⟫)

/-- Up to a constant, the transform is unitary, and it turns derivatives into momenta. Mathlib's
Fourier transform needs an inner product, so `X` identifies the configurations with a Euclidean
space. -/
theorem exists_unitary {V : Type} [NormedAddCommGroup V] [InnerProductSpace ℝ V]
    [FiniteDimensional ℝ V] [MeasurableSpace V] [BorelSpace V] (X : V ≃L[ℝ] Momenta N)
    (inner : ∀ y z, ⟪y, z⟫ = ∑ i, ⟪X y i, X z i⟫) (hβ : 0 < β) :
    ∃ c > 0, (∀ {ψ F G}, Continuous ψ → HasCompactSupport ψ → Continuous F → Continuous G →
        HasIntegral (fun k : Momenta N => ⟪toMomenta β ψ F k, toMomenta β ψ G k⟫)
          (c * ∫ x, ψ x ^ 2 * ⟪F x, G x⟫)) ∧
      ∀ {ψ}, ContDiff ℝ (⊤ : ℕ∞) ψ → HasCompactSupport ψ →
        ∃ φ : 𝓢(Momenta N, ℂ), ⇑φ = toMomenta β ψ 1 ∧
          ∀ v k, ‖toMomenta β (fderiv ℝ ψ · v) 1 k‖ = β * ‖φ k‖ * |∑ i, ⟪k i, v i⟫| := by
  let K := X.symm.trans (.smulLeft (Units.mk0 (β / (2 * π)) (by positivity)))
  obtain ⟨c, hc, positions⟩ := exists_jacobian X
  --> c : ℝ;  hc : c > 0
  --> positions : ∀ {E : Type} [inst : NormedAddCommGroup E] [inst_1 : NormedSpace ℝ E] (f : Momenta N → E), ∫ (x : V), f (X x) = c • ∫ (y : Momenta N), f y ∧ (Integrable f volume → Integrable (fun x => f (X x)) volume)
  obtain ⟨c', hc', momenta⟩ := exists_jacobian K
  --> c' : ℝ;  hc' : c' > 0
  --> momenta : ∀ {E : Type} [inst : NormedAddCommGroup E] [inst_1 : NormedSpace ℝ E] (f : V → E), ∫ (x : Momenta N), f (K x) = c' • ∫ (y : V), f y ∧ (Integrable f volume → Integrable (fun x => f (K x)) volume)
  have pairing (k y) : ⟪K k, y⟫ = β / (2 * π) * ∑ i, ⟪k i, X y i⟫ :=
    (real_inner_smul_left ..).trans (by simp [inner])
  -- Up to two Jacobians, our transform is Mathlib's, so it obeys Plancherel's theorem.
  have eq (ψ F k) : toMomenta β ψ F k = c⁻¹ • 𝓕 (fun y => F (X y) * ψ (X y)) (K k) := by
    simp only [eq_inv_smul_iff₀ hc.ne', toMomenta, ← (positions _).1, fourier_eq',
      mul_assoc (Finset.prod ..), real_inner_comm (K k), pairing, planeWave]
    --> ⊢ ∫ (x : V), (∏ i, fourierWave (X x i) (β • k i)) * (F (X x) * ↑(ψ (X x))) = ∫ (v : V), Complex.exp (↑(-2 * π * (β / (2 * π) * ∑ i, ⟪k i, X v i⟫)) * Complex.I) • (F (X v) * ↑(ψ (X v)))
    simp only [fourierWave, ← Complex.exp_sum, ← sum_mul, ← Complex.ofReal_sum, mul_sum,
      inner_smul_right, real_inner_comm (k _), smul_eq_mul]
    --> ⊢ ∫ (x : V), Complex.exp (↑(∑ i, -(β * ⟪k i, X x i⟫)) * Complex.I) * (F (X x) * ↑(ψ (X x))) = ∫ (v : V), Complex.exp (↑(∑ i, -2 * π * (β / (2 * π) * ⟪k i, X v i⟫)) * Complex.I) * (F (X v) * ↑(ψ (X v)))
    congr! 7
    --> x✝¹ : V;  x✝ : Fin N;  a✝ : x✝ ∈ univ
    --> ⊢ -(β * ⟪k x✝, X x✝¹ x✝⟫) = -2 * π * (β / (2 * π) * ⟪k x✝, X x✝¹ x✝⟫)
    field
  have support {ψ : _ → ℝ} (h : HasCompactSupport ψ) :=
    (h.comp_left Complex.ofReal_zero).comp_homeomorph X.toHomeomorph
  --> support : ∀ {ψ : Momenta N → ℝ}, HasCompactSupport ψ → HasCompactSupport ((Complex.ofReal ∘ ψ) ∘ ⇑X.toHomeomorph)
  refine ⟨c' / c, by positivity, fun {ψ F G} hψ compact hF hG => ?_, fun {ψ} smooth compact => ?_⟩
  --> ψ : (Fin N → Space) → ℝ;  F G : (Fin N → Space) → ℂ;  hψ : Continuous ψ
  --> compact : HasCompactSupport ψ;  hF : Continuous F;  hG : Continuous G  ⊢ HasIntegral … (c' / c * …)
  · have all {F : _ → ℂ} (h : Continuous F) (p) : MemLp (fun y => F (X y) * ψ (X y)) p :=
      Continuous.memLp_of_hasCompactSupport (by fun_prop) (support compact).mul_left
    have sum := hasIntegral_inner_fourier ⟨memLp_one_iff_integrable.1 (all hF 1), all hF 2⟩
      ⟨memLp_one_iff_integrable.1 (all hG 1), all hG 2⟩
    --> sum : HasIntegral (fun k => ⟪𝓕 (fun y => F (X y) * ↑(ψ (X y))) k, 𝓕 (fun y => G (X y) * ↑(ψ (X y))) k⟫) (∫ (x : V), ⟪F (X x) * ↑(ψ (X x)), G (X x) * ↑(ψ (X x))⟫)
    refine (HasIntegral.const_mul
      ⟨(momenta _).2 sum.integrable,
        (momenta _).1.trans
          (congrArg _ (sum.eq.trans (positions fun x => ⟪F x * ψ x, G x * ψ x⟫).1))⟩
      (c⁻¹ * c⁻¹)).congr (fun _ => ?_) ?_
    --> x✝ : Momenta N
    --> ⊢ ⟪toMomenta β ψ F x✝, toMomenta β ψ G x✝⟫ = c⁻¹ * c⁻¹ * ⟪𝓕 (fun y => F (X y) * ↑(ψ (X y))) (K x✝), 𝓕 (fun y => G (X y) * ↑(ψ (X y))) (K x✝)⟫
    all_goals simp only [eq, mul_comm _ (ψ _ : ℂ), ← Complex.real_smul, real_inner_smul_left,
      real_inner_smul_right, sq, mul_assoc, smul_eq_mul]
    --> ⊢ c' / c * ∫ (x : Fin N → Space), ψ x * (ψ x * ⟪F x, G x⟫) = c⁻¹ * (c⁻¹ * (c' * (c * ∫ (y : Momenta N), ψ y * (ψ y * ⟪F y, G y⟫))))
    field
  -- A smooth state has a Schwartz transform, on which a derivative acts as the momentum.
  --> ψ : (Fin N → Space) → ℝ;  smooth : ContDiff ℝ (↑⊤) ψ;  compact : HasCompactSupport ψ
  let f := (support compact).toSchwartzMap
    ((Complex.ofRealCLM.contDiff.comp smooth).comp X.contDiff)
  obtain ⟨φ, hφ⟩ : ∃ φ : 𝓢(Momenta N, ℂ), ∀ k, φ k = c⁻¹ • 𝓕 f (K k) :=
    ⟨c⁻¹ • SchwartzMap.compCLMOfContinuousLinearEquiv ℝ K (𝓕 f), fun _ => rfl⟩
  refine ⟨φ, funext fun k => by simp only [eq, hφ, Pi.one_apply, one_mul]; rfl, fun v k => ?_⟩
  --> v : Fin N → Space;  k : Momenta N
  have chain (y) : LineDeriv.lineDerivOp (X.symm v) f y = fderiv ℝ ψ (X y) (X (X.symm v)) :=
    DFunLike.congr_fun
      ((Complex.ofRealCLM.hasFDerivAt.comp _ (smooth.differentiable (by simp) _).hasFDerivAt).comp y
        X.hasFDerivAt).fderiv (X.symm v)
  have : (⟪·, X.symm v⟫).HasTemperateGrowth := by fun_prop
  simp only [X.apply_symm_apply] at chain
  --> chain : ∀ (y : V), (LineDeriv.lineDerivOp (X.symm v) f) y = ↑((fderiv ℝ ψ (X y)) v)
  simp only [eq, Pi.one_apply, one_mul, ← chain, ← SchwartzMap.fourier_coe,
    f.fourier_lineDerivOp_eq]
  --> ⊢ ‖c⁻¹ • ((2 * ↑π * Complex.I) • (SchwartzMap.smulLeftCLM ℂ fun x => ⟪x, X.symm v⟫) (𝓕 f)) (K k)‖ = β * ‖φ k‖ * |∑ i, ⟪k i, v i⟫|
  simp [hφ, this, pairing, abs_of_pos hβ, abs_of_pos pi_pos, -Complex.ofReal_sum, field]

/-- Every state has a transform of the squared norm `a`, whose second moment gives its kinetic
energy. -/
theorem exists_isTransform {ψ} (hψ : IsState N up ψ) (hβ : 0 < β) (ha : 0 ≤ a) :
    ∃ (φ : 𝓢(Momenta N, ℂ)) (s : ℝ), IsTransform φ β (s * ψ ·) (a * ψ · ^ 2) ∧
      β ^ 2 * ∑ i, ∫ k, ‖φ k‖ ^ 2 * ‖k i‖ ^ 2 = 2 * a * kinetic ψ := by
  obtain ⟨smooth, compact, -, unit⟩ := hψ
  --> smooth : ContDiff ℝ (↑⊤) ψ;  compact : HasCompactSupport ψ;  unit : ∫ (x : Fin N → Space), ψ x ^ 2 = 1
  obtain ⟨c, hc, plancherel, schwartz⟩ :=
    exists_unitary (PiLp.continuousLinearEquiv 2 ℝ fun _ : Fin N => Space) (fun _ _ => rfl) hβ
  -- Scale the state so that its transform has the given norm.
  --> c : ℝ;  hc : c > 0
  --> plancherel : ∀ {ψ : (Fin N → Space) → ℝ} {F G : (Fin N → Space) → ℂ}, Continuous ψ → HasCompactSupport ψ → Continuous F → Continuous G → HasIntegral (fun k => ⟪toMomenta β ψ F k, toMomenta β ψ G k⟫) (c * ∫ (x : Fin N → Space), ψ x ^ 2 * ⟪F x, G x⟫)
  --> schwartz : ∀ {ψ : (Fin N → Space) → ℝ}, ContDiff ℝ (↑⊤) ψ → HasCompactSupport ψ → ∃ φ, ⇑φ = toMomenta β ψ 1 ∧ ∀ (v : Fin N → Space) (k : Momenta N), ‖toMomenta β (fun x => (fderiv ℝ ψ x) v) 1 k‖ = β * ‖φ k‖ * |∑ i, ⟪k i, v i⟫|
  obtain ⟨s, rfl⟩ : ∃ s, a = c * s ^ 2 := ⟨√(a / c), by rw [sq_sqrt (by positivity)]; /-> ⊢ a = c * (a / c) -/ field⟩
  --> ⊢ ∃ φ s_1, (IsTransform (⇑φ) β (fun x => s_1 * ψ x) fun x => c * s ^ 2 * ψ x ^ 2) ∧ … = 2 * (c * s ^ 2) * kinetic ψ
  have scaled := (contDiff_const (c := s)).mul smooth
  --> scaled : ContDiff ℝ ↑⊤ fun x => s * ψ x
  obtain ⟨φ, eq, derivative⟩ := schwartz scaled compact.mul_left
  --> φ : 𝓢(Momenta N, ℂ);  eq : ⇑φ = toMomenta β (fun x => s * ψ x) 1
  --> derivative : ∀ (v : Fin N → Space) (k : Momenta N), ‖toMomenta β (fun x => (fderiv ℝ (fun x => s * ψ x) x) v) 1 k‖ = β * ‖φ k‖ * |∑ i, ⟪k i, v i⟫|
  refine ⟨φ, s,
    ⟨(integrable_of_integral_eq_one unit).const_mul _, fun h => ?_, eq, fun F G hF hG => ?_⟩, ?_⟩
  --> F✝ : (Fin N → Space) → ℂ;  h : Continuous F✝  ⊢ Integrable (fun x => F✝ x * ↑(s * ψ x)) volume
  · exact (h.mul (Complex.continuous_ofReal.comp scaled.continuous)).integrable_of_hasCompactSupport
      (compact.mul_left.comp_left Complex.ofReal_zero).mul_left
  --> F G : (Fin N → Space) → ℂ;  hF : Continuous F;  hG : Continuous G
  --> ⊢ HasIntegral (fun k => ⟪toMomenta β (fun x => s * ψ x) F k, toMomenta β (fun x => s * ψ x) G k⟫) (∫ (x : Fin N → Space), c * s ^ 2 * ψ x ^ 2 * ⟪F x, G x⟫)
  · simpa only [mul_pow, mul_assoc, integral_const_mul] using
      plancherel scaled.continuous compact.mul_left hF hG
  -- For the kinetic energy, apply Plancherel's theorem to each partial derivative.
  --> ⊢ β ^ 2 * ∑ i, ∫ (k : Momenta N), ‖φ k‖ ^ 2 * ‖k i‖ ^ 2 = 2 * (c * s ^ 2) * kinetic ψ
  have slope (v) := (smooth.continuous_fderiv (by simp)).clm_apply (continuous_const (y := v))
  --> slope : ∀ (v : Fin N → Space), Continuous fun x => (fderiv ℝ ψ x) v
  have square (v) := HasIntegral.of_integrable ((slope v).memLp_of_hasCompactSupport (p := 2)
    (μ := volume) (compact.fderiv_apply ℝ v)).integrable_sq
  --> square : ∀ (v : Fin N → Space), HasIntegral (fun x => (fderiv ℝ ψ x) v ^ 2) (∫ (x : Fin N → Space), (fderiv ℝ ψ x) v ^ 2)
  have each (v) := plancherel ((slope v).const_mul s) (compact.fderiv_apply ℝ v).mul_left
    continuous_one continuous_one
  --> each : ∀ (v : Fin N → Space), HasIntegral (fun k => ⟪toMomenta β (fun x => s * (fderiv ℝ ψ x) v) 1 k, toMomenta β (fun x => s * (fderiv ℝ ψ x) v) 1 k⟫) (c * ∫ (x : Fin N → Space), (s * (fderiv ℝ ψ x) v) ^ 2 * ⟪1 x, 1 x⟫)
  simp only [fderiv_const_mul (smooth.differentiable (by simp) _), smul_apply,
    smul_eq_mul] at derivative
  --> derivative : ∀ (v : Fin N → Space) (k : Momenta N), ‖toMomenta β (fun x => s * (fderiv ℝ ψ x) v) 1 k‖ = β * ‖φ k‖ * |∑ i, ⟪k i, v i⟫|
  simp only [real_inner_self_eq_norm_sq, derivative, mul_pow, sq_abs] at each
  --> each : ∀ (v : Fin N → Space), HasIntegral (fun k => β ^ 2 * ‖φ k‖ ^ 2 * (∑ i, ⟪k i, v i⟫) ^ 2) (c * ∫ (x : Fin N → Space), s ^ 2 * (fderiv ℝ ψ x) v ^ 2 * ‖1 x‖ ^ 2)
  rw [kinetic, (HasIntegral.total fun _ => .total fun _ => square _).eq]
  --> ⊢ … = 2 * (c * s ^ 2) * (1 / 2 * ∑ i, ∑ i_1, ∫ (x : Fin N → Space), (fderiv ℝ ψ x) (Pi.single i (EuclideanSpace.single i_1 1)) ^ 2)
  simp only [mul_sum, ← integral_const_mul (β ^ 2)]
  --> ⊢ ∑ x, ∫ (a : Momenta N), β ^ 2 * (‖φ a‖ ^ 2 * ‖a x‖ ^ 2) = ∑ x, ∑ i, 2 * (c * s ^ 2) * (1 / 2 * ∫ (x_1 : Fin N → Space), (fderiv ℝ ψ x_1) (Pi.single x (EuclideanSpace.single i 1)) ^ 2)
  refine sum_congr rfl fun i _ =>
    ((HasIntegral.total fun d : Fin 3 => each (Pi.single i (.single d 1))).congr
      (fun k => ?_) ?_).eq
  --> i : Fin N;  x✝ : i ∈ univ;  k : Momenta N
  --> ⊢ β ^ 2 * (‖φ k‖ ^ 2 * ‖k i‖ ^ 2) = ∑ i_1, β ^ 2 * ‖φ k‖ ^ 2 * (∑ i_2, ⟪k i_2, Pi.single i (EuclideanSpace.single i_1 1) i_2⟫) ^ 2
  · simp [Pi.single_apply, apply_ite (inner ℝ _), EuclideanSpace.inner_single_right,
      EuclideanSpace.real_norm_sq_eq, mul_sum, mul_assoc]
  --> i : Fin N;  x✝ : i ∈ univ
  --> ⊢ ∑ i_1, 2 * (c * s ^ 2) * (1 / 2 * ∫ (x : Fin N → Space), (fderiv ℝ ψ x) (Pi.single i (EuclideanSpace.single i_1 1)) ^ 2) = ∑ i_1, c * ∫ (x : Fin N → Space), s ^ 2 * (fderiv ℝ ψ x) (Pi.single i (EuclideanSpace.single i_1 1)) ^ 2 * ‖1 x‖ ^ 2
  · exact sum_congr rfl fun _ _ => by simp [integral_const_mul, field]

namespace IsTransform

/-! ### Means as integrals over the positions -/

theorem antisymm {φ : Momenta N → ℂ} {ψ P} (h : IsTransform φ β ψ P) (σ : Equiv.Perm (Fin N))
    (odd : ∀ x, ψ (x ∘ σ) = -ψ x) (k : Momenta N) : φ (k ∘ σ) = -φ k := by
  rw [h.eq, toMomenta, toMomenta, ← integral_neg,
    ← (volume_preserving_arrowCongr' σ.symm (.refl Space) (.id _)).integral_comp']
  --> ⊢ ∫ (x : Fin N → Space), planeWave β (k ∘ ⇑σ) ((MeasurableEquiv.arrowCongr' (Equiv.symm σ) (MeasurableEquiv.refl Space)) x) * 1 ((MeasurableEquiv.arrowCongr' (Equiv.symm σ) (MeasurableEquiv.refl Space)) x) * ↑(ψ ((MeasurableEquiv.arrowCongr' (Equiv.symm σ) (MeasurableEquiv.refl Space)) x)) ∂volume = ∫ (a : Fin N → Space), -(planeWave β k a * 1 a * ↑(ψ a))
  refine congrArg _ (funext fun x => ?_)
  --> x : Fin N → Space  ⊢ … = -(planeWave β k x * 1 x * ↑(ψ x))
  change (∏ i, fourierWave (x (σ i)) (β • k (σ i))) * 1 * ψ (x ∘ σ) = _
  --> ⊢ (∏ i, fourierWave (x (σ i)) (β • k (σ i))) * 1 * ↑(ψ (x ∘ ⇑σ)) = -(planeWave β k x * 1 x * ↑(ψ x))
  simp [odd, planeWave, Equiv.prod_comp σ fun i => fourierWave (x i) (β • k i)]

variable {S : Sample ι} {ψ P : (Fin S.N → Space) → ℝ} (h : IsTransform S.ψ β ψ P)
include h

theorem norm_sq : ∫ k, ‖S.ψ k‖ ^ 2 = ∫ x, P x := by simpa [h.eq] using (h.plancherel 1 1).eq

theorem sub {F} (hF : Continuous F) (c : ℂ) (k : Momenta S.N) :
    toMomenta β ψ (F · - c) k = toMomenta β ψ F k - c * S.ψ k := by
  simp (disch := exact h.integrable (by fun_prop)) [toMomenta, mul_sub, sub_mul, integral_sub, h.eq,
    mul_comm _ c, ← integral_const_mul, ← mul_assoc]

/-- The mean of a pair potential. -/
theorem hasIntegral_transfer {u : Space → ℝ} (hu : Decays u) :
    HasIntegral (fun x => P x * (2 * pairSum (cosTransform u <| β • ·) x)) (S.Γ (transfer u)) := by
  -- For one pair, Plancherel's theorem turns the transfer `q` into a cosine of the separation.
  have each (i j) (ne : j ∈ univ.erase i) : HasIntegral
      (fun x => P x * cosTransform u (β • (x j - x i))) (S.pairMean (transfer u) i j) := by
    obtain ⟨c, first, second⟩ :=
      exists_hasIntegral_both (K := fun z : _ × Momenta S.N => cos ⟪z.1, β • (z.2 j - z.2 i)⟫)
        hu.integrable h.density ⟨by fun_prop, 1, fun _ => abs_cos_le_one _⟩
    --> c : ℝ
    --> first : HasIntegral (fun q => u q * ∫ (x : Momenta S.N), P x * cos ⟪(q, x).1, β • ((q, x).2 j - (q, x).2 i)⟫) c
    --> second : HasIntegral (fun x => P x * ∫ (q : Space), u q * cos ⟪(q, x).1, β • ((q, x).2 j - (q, x).2 i)⟫) c
    refine second.congr (fun _ => rfl) (.trans ((S.hasIntegral_pairMean (w := transfer u)
      (hu.isMultiplier.comp _) (by aesop)).swap.fubini.congr (fun q => ?_) rfl).eq.symm first.eq)
    --> q : Space
    --> ⊢ u q * ∫ (x : Momenta S.N), P x * cos ⟪(q, x).1, β • ((q, x).2 j - (q, x).2 i)⟫ = ∫ (y : Momenta S.N), S.overlap i j ((q, y).2, (q, y).1) * transfer u (((q, y).2, (q, y).1).1 i) (((q, y).2, (q, y).1).1 j) (((q, y).2, (q, y).1).1 i - ((q, y).2, (q, y).1).2) (((q, y).2, (q, y).1).1 j + ((q, y).2, (q, y).1).2)
    simp only [transfer, sub_sub_cancel, integral_mul_const, overlap, mul_comm (u q)]
    --> ⊢ (∫ (x : Momenta S.N), P x * cos ⟪q, β • (x j - x i)⟫) * u q = (∫ (a : Momenta S.N), ⟪S.ψ a, S.ψ (a + (push j q - push i q))⟫) * u q
    simp only [sub_eq_add_neg, ← push_neg, ← add_assoc, h.eq, toMomenta_push]
    --> ⊢ (∫ (x : Momenta S.N), P x * cos ⟪q, β • (x j + -x i)⟫) * u q = (∫ (a : Momenta S.N), ⟪toMomenta β ψ 1 a, toMomenta β ψ (fun x => fourierWave (β • q) (x j) * (fourierWave (β • -q) (x i) * 1 x)) a⟫) * u q
    rw [(h.plancherel _ _).eq]
    --> ⊢ … = (∫ (x : Fin S.N → Space), P x * ⟪1 x, …⟫) * u q
    simp [Complex.inner, fourierWave, ← Complex.exp_add, Complex.exp_re, inner_add_right,
      inner_smul_right, real_inner_smul_left, cos_add]
  refine (HasIntegral.total fun i => .sum (each i)).congr (fun x => ?_) rfl
  --> x : Fin S.N → Space  ⊢ … = ∑ i, ∑ i_1 ∈ univ.erase i, P x * cosTransform u (β • (x i_1 - x i))
  have even (y z) : cosTransform u (β • (y - z)) = cosTransform u (β • (z - y)) := by
    simp only [cosTransform, ← neg_sub z, smul_neg, inner_neg_right, cos_neg]
  rw [eq_sub_of_add_eq (sum_sum_eq_pairSum even x).symm, sum_comm]
  --> ⊢ P x * (∑ y, ∑ x_1, cosTransform u (β • (x x_1 - x y)) - ↑S.N * cosTransform u (β • 0)) = …
  simp [← mul_sum]

/-- Every plasmon square is at most the energy `V` of the fluctuations of the charge, up to the
units. These are measured against a background of density `ρ` on `Λ`. -/
theorem exists_fluctuation {e v : Space → ℝ} {Λ : Set Space} {σ : ℝ} (ρ : ℝ) {c : Space →ᵇ ℂ}
    (hc : ∀ q, c q = ∫ y in Λ, fourierWave (β • q) y) (hβ : 0 < β) (he : IsMultiplier e)
    (even : ∀ q, e (-q) = e q) (hv : Integrable v) (le : ∀ q, e q ^ 2 ≤ σ * v (β • q)) :
    ∃ V, HasIntegral (fun x => P x * ∫ q, v q * ‖netCharge ρ Λ x q‖ ^ 2) V ∧
      ∀ B, Decays B →
        (∀ p q, B (p, q) = -B (q, p)) → plasmonSquare S.n S.Γ e B ≤ σ * (V / β ^ 3) := by
  obtain ⟨V, first, second⟩ := exists_hasIntegral_both hv h.density <|
    IsMultiplier.map (φ := (· ^ 2)) (w := fun z : _ × Momenta S.N => ‖netCharge ρ Λ z.2 z.1‖)
      ⟨by fun_prop, _, fun _ => (abs_norm _).trans_le (norm_netCharge_le ..)⟩
  --> V : ℝ
  --> first : HasIntegral (fun q => v q * ∫ (x : Fin S.N → Space), P x * ‖netCharge ρ Λ (q, x).2 (q, x).1‖ ^ 2) V
  --> second : HasIntegral (fun x => P x * ∫ (q : Space), v q * ‖netCharge ρ Λ (q, x).2 (q, x).1‖ ^ 2) V
  refine ⟨V, second, fun B hB odd => S.plasmonSquare_le hB odd he even le (ρ • c) (fun q => ?_)
    (s := fun q => ∫ x, P x * ‖netCharge ρ Λ x (β • q)‖ ^ 2) (fun q => ?_)
    (((first.comp_smul β).const_mul σ).congr (fun _ => mul_assoc ..) (by rw [abs_of_pos hβ]))⟩
  --> B : Space × Space → ℝ;  hB : Decays B;  odd : ∀ (p q : Space), B (p, q) = -B (q, p);  q : Space
  --> ⊢ (ρ • c) (-q) = (starRingEnd ℂ) ((ρ • c) q)
  · simp [hc, ← integral_conj, fourierWave, ← Complex.exp_conj]
  -- In momentum space, a wave of the density shifts each electron in turn.
  --> B : Space × Space → ℝ;  hB : Decays B;  odd : ∀ (p q : Space), B (p, q) = -B (q, p);  q : Space
  --> ⊢ HasIntegral (fun k => ‖S.scattered 1 (k, q) - (ρ • c) q * S.ψ k‖ ^ 2) (∫ (x : Fin S.N → Space), P x * ‖netCharge ρ Λ x (β • q)‖ ^ 2)
  have continuous : Continuous fun x : Momenta S.N => ∑ i, fourierWave (β • q) (x i) := by fun_prop
  have sum (k) : S.scattered 1 (k, q) =
      toMomenta β ψ (fun x => ∑ i, fourierWave (β • q) (x i)) k := by
    simp only [scattered, h.eq, toMomenta_push]
    --> ⊢ ∑ x, 1 ((k, q).1 x, (k, q).1 x + (k, q).2) • toMomenta β ψ (fun x_1 => fourierWave (β • q) (x_1 x) * 1 x_1) k = …
    simp only [toMomenta, mul_sum, sum_mul, Pi.one_apply, one_smul, mul_one]
    --> ⊢ ∑ x, ∫ (x_1 : Fin S.N → Space), planeWave β k x_1 * fourierWave (β • q) (x_1 x) * ↑(ψ x_1) = ∫ (x : Fin S.N → Space), ∑ i, planeWave β k x * fourierWave (β • q) (x i) * ↑(ψ x)
    exact (integral_finsetSum _ fun _ _ => h.integrable (by fun_prop)).symm
  simp only [sum, ← h.sub continuous, ← real_inner_self_eq_norm_sq, netCharge, ← hc]
  --> ⊢ HasIntegral (fun k => ⟪toMomenta β ψ (fun x => ∑ i, fourierWave (β • q) (x i) - (ρ • c) q) k, toMomenta β ψ (fun x => ∑ i, fourierWave (β • q) (x i) - (ρ • c) q) k⟫) (∫ (x : Fin S.N → Space), P x * ⟪∑ i, fourierWave (β • q) (x i) - ↑ρ * c q, ∑ i, fourierWave (β • q) (x i) - ↑ρ * c q⟫)
  exact h.plancherel _ _

/-- The local mean of the constant kernel `1` is the density of the electrons. Here are its plane
waves. -/
theorem wave_one (q : Space) : S.wave 1 q = ∑ i, ∫ x, fourierWave (β • -q) (x i) * P x := by
  refine sum_congr rfl fun i _ => ext_inner_left ℝ fun c => ?_
  --> i : Fin S.toFermions.N;  x✝ : i ∈ univ;  c : ℂ
  --> ⊢ ⟪c, ∫ (k : S.toFermions.Configuration), S.toFermions.integrand₁ i (fun x1 x2 => ↑(1 (S.species i) x1 x2)) (k, k i - q)⟫ = ⟪c, …⟫
  rw [← integral_inner (by exact (S.isDominated₁ .one i).slice _),
    ← integral_inner (by exact integrable_fourierWave_mul h.density.ofReal)]
  --> ⊢ ∫ (x : S.toFermions.Configuration), ⟪c, S.toFermions.integrand₁ i … (x, x i - q)⟫ = ∫ (x : Fin S.N → Space), ⟪c, fourierWave (β • -q) (x i) * ↑(P x)⟫
  refine ((h.plancherel (fun _ => c) fun x => fourierWave (β • -q) (x i)).congr (fun k => ?_)
    (congrArg _ (funext fun x => ?_))).eq
  --> k : Momenta S.N
  --> ⊢ ⟪c, S.toFermions.integrand₁ i … (k, k i - q)⟫ = ⟪toMomenta β ψ (fun x => c) k, toMomenta β ψ (fun x => fourierWave (β • -q) (x i)) k⟫
  · have const : toMomenta β ψ (fun _ => c) k = c * S.ψ k := by
      simp [h.eq, toMomenta, mul_comm _ c, mul_assoc, integral_const_mul]
    --> const : toMomenta β ψ (fun x => c) k = c * S.ψ k
    simp only [Fermions.integrand₁, update_eq_push, sub_sub_cancel_left, const, h.eq,
      toMomenta_push, Complex.inner]
    --> ⊢ ((starRingEnd ℂ) (toMomenta β ψ 1 k) * toMomenta β ψ (fun x => fourierWave (β • -q) (x i) * 1 x) k * ↑(1 (S.species i) (k i) (k i - q)) * (starRingEnd ℂ) c).re = (… * (starRingEnd ℂ) (c * toMomenta β ψ 1 k)).re
    exact congrArg _ (by simp [field])
  --> x : Fin S.N → Space
  --> ⊢ ⟪c, fourierWave (β • -q) (x i) * ↑(P x)⟫ = P x * ⟪c, fourierWave (β • -q) (x i)⟫
  · rw [mul_comm, ← Complex.real_smul, real_inner_smul_right]

/-- The *leak* is the mean number of electrons outside a container. -/
theorem hasIntegral_outside {χ : Space → ℝ} {ε : ℝ} (hχ : IsContainer χ ε) :
    HasIntegral (fun x => P x * ∑ i, (1 - χ ((β / (2 * π)) • x i))) (S.outside χ 1) := by
  have int := (continuous_fourier hχ.integrable.ofReal).integrable_of_hasCompactSupport
    (μ := volume) (.intro (isCompact_closedBall 0 ε) fun q far => hχ.flat q (by simpa using far))
  --> int : Integrable (𝓕 fun x => ↑(χ x)) volume
  have both (i) := integrable_fourierWave_mul (k := fun z : Space × Momenta S.N => β • -z.1)
    (x := (·.2 i)) (int.mul_prod h.density.ofReal)
  -- By Fourier's inversion formula, the plane waves of the container add up to its shape.
  --> both : ∀ (i : Fin S.N), Integrable (fun p => fourierWave (β • -p.1) (p.2 i) * (𝓕 (fun x => ↑(χ x)) p.1 * ↑(P p.2))) (volume.prod volume)
  have inversion (y) :
      ∫ q, fourierWave (β • -q) y * 𝓕 (fun r => (χ r : ℂ)) q = χ ((β / (2 * π)) • y) := by
    refine .trans ?_ (hχ.integrable.ofReal.fourierInv_fourier_eq int
      (Complex.continuous_ofReal.comp hχ.continuous).continuousAt)
    --> ⊢ ∫ (q : Space), fourierWave (β • -q) y * 𝓕 (fun r => ↑(χ r)) q = 𝓕⁻ (𝓕 fun x => ↑(χ x)) ((β / (2 * π)) • y)
    simp only [fourierInv_eq', fourierWave, real_inner_smul_left, inner_smul_right, inner_neg_left,
      smul_eq_mul]
    --> ⊢ ∫ (q : Space), Complex.exp (↑(-(β * -⟪q, y⟫)) * Complex.I) * 𝓕 (fun r => ↑(χ r)) q = ∫ (v : Space), Complex.exp (↑(2 * π * (β / (2 * π) * ⟪v, y⟫)) * Complex.I) * 𝓕 (fun x => ↑(χ x)) v
    congr! 6
    --> ⊢ -(β * -⟪x✝, y⟫) = 2 * π * (β / (2 * π) * ⟪x✝, y⟫)
    field
  refine (HasIntegral.total fun i => (HasIntegral.of_integrable h.density).sub
    ⟨(both i).integral_prod_right.re, integral_re (both i).integral_prod_right⟩).congr
    (fun x => ?_) ?_
  --> x : Fin S.N → Space
  --> ⊢ … = ∑ i, (P x - RCLike.re (∫ (x_1 : Space), fourierWave (β • -(x_1, x).1) ((x_1, x).2 i) * (𝓕 (fun x => ↑(χ x)) (x_1, x).1 * ↑(P (x_1, x).2))))
  · simp only [← mul_assoc, integral_mul_const, Complex.coe_algebraMap, inversion, mul_sum]
    --> ⊢ ∑ i, P x * (1 - χ ((β / (2 * π)) • x i)) = ∑ x_1, (P x - RCLike.re (↑(χ ((β / (2 * π)) • x x_1)) * ↑(P x)))
    simp [mul_sub, mul_comm]
  --> ⊢ S.outside χ 1 = ∑ i, ((∫ (x : Fin S.N → Space), P x) - RCLike.re (∫ (x : Fin S.N → Space) (x_1 : Space), fourierWave (β • -(x_1, x).1) ((x_1, x).2 i) * (𝓕 (fun x => ↑(χ x)) (x_1, x).1 * ↑(P (x_1, x).2))))
  · simp only [outside, h.wave_one, mul_sum, ← integral_const_mul, mul_left_comm _ (fourierWave ..)]
    --> ⊢ (∑ i, ∫ (x : Fin S.N → Space), fourierWave (β • -0) (x i) * ↑(P x)).re - (∫ (q : Space), ∑ x, ∫ (a : Fin S.N → Space), fourierWave (β • -q) (a x) * (𝓕 (fun r => ↑(χ r)) q * ↑(P a))).re = ∑ x, ((∫ (x : Fin S.N → Space), P x) - RCLike.re (∫ (x_1 : Fin S.N → Space) (x_2 : Space), fourierWave (β • -x_2) (x_1 x) * (𝓕 (fun x => ↑(χ x)) x_2 * ↑(P x_1))))
    rw [integral_finsetSum _ fun i _ => by exact (both i).integral_prod_left]
    --> ⊢ … - (∑ i, ∫ (a : Space) (a_1 : Fin S.N → Space), fourierWave (β • -a) (a_1 i) * (𝓕 (fun r => ↑(χ r)) a * ↑(P a_1))).re = …
    simp only [Complex.re_sum, ← sum_sub_distrib]
    --> ⊢ ∑ x, ((∫ (x_1 : Fin S.N → Space), fourierWave (β • -0) (x_1 x) * ↑(P x_1)).re - (∫ (a : Space) (a_1 : Fin S.N → Space), fourierWave (β • -a) (a_1 x) * (𝓕 (fun r => ↑(χ r)) a * ↑(P a_1))).re) = …
    refine sum_congr rfl fun i _ => congrArg₂ _ ?_ (congrArg _ (integral_integral_swap (both i)))
    --> i : Fin S.N;  x✝ : i ∈ univ
    --> ⊢ (∫ (x : Fin S.N → Space), fourierWave (β • -0) (x i) * ↑(P x)).re = ∫ (x : Fin S.N → Space), P x
    simp [fourierWave, integral_complex_ofReal]

end IsTransform

end Jellium.Sample

end

end Jellium.Lower.Sample.Transform

section Jellium.Lower.Sample.Main

/-!
# From the sum-rule flow to a mixture

This file joins the two halves of the argument. The sum-rule flow of the folder `SumRule` is almost
exact for long waves, which a finite basis resolves badly. We stop it when the interaction has
become short-ranged, and then need a lower bound for that interaction, within walls of our choice.

If there is none, then some states have a low energy within ever higher walls. Their Fourier
transforms tend to a mixture in which the pair square and the plasmon square have a low mean. So it
is enough to rule out such a mixture (`IsSplit.exists_mixture`).
-/

open Filter Finset MeasureTheory Metric Real Jellium.SumRule
open scoped BoundedContinuousFunction Convolution FourierTransform Shortcuts Topology

namespace Jellium.Sample

variable {ι : Type} {β σ ε κ b E F density : ℝ} {Λ : Set Space} {u v e ρ : Space → ℝ}

/-- The form factor of a set, such as the background, is bounded and continuous. -/
theorem exists_shape (β : ℝ) (hΛ : MeasurableSet Λ) (finite : volume Λ ≠ ⊤) :
    ∃ c : Space →ᵇ ℂ, ∀ q, c q = ∫ y in Λ, fourierWave (β • q) y :=
  have int := (integrableOn_const (C := (1 : ℂ)) finite).integrable_indicator hΛ
  ⟨.ofNormedAddCommGroup _ ((continuous_hat int).comp (continuous_const_smul β)) _
      fun _ => norm_hat_le ..,
    by simp [hat, ← integral_indicator hΛ, Set.indicator]⟩

/-! ### Containers -/

/-- There are arbitrarily flat containers. This one is Fejér's kernel, the density of an orbital
whose momenta fill a small ball. -/
theorem exists_isContainer (hε : 0 < ε) : ∃ f, IsContainer f ε ∧ 0 < ∫ r, f r := by
  obtain ⟨V, pos, hV⟩ : ∃ V > 0, volume.real (ball (0 : Space) (ε / 2)) = V :=
    ⟨_, ENNReal.toReal_pos (measure_ball_pos _ _ (half_pos hε)).ne' measure_ball_ne_top, rfl⟩
  -- The orbital `φ c q` has its ball at `q`, and the amplitude `c` at the origin of space.
  let φ (c : ℂ) (q : Space) := (ball q (ε / 2)).indicator fun _ => c / V
  have all (c q p) : MemLp (φ c q) p :=
    memLp_indicator_const _ measurableSet_ball.nullMeasurableSet _ (.inr measure_ball_ne_top)
  have both (c q) := And.intro (memLp_one_iff_integrable.1 (all c q 1)) (all c q 2)
  --> both : ∀ (c : ℂ) (q : Space), Integrable (φ c q) volume ∧ MemLp (φ c q) 2 volume
  have shift (c q r) : 𝓕 (φ c q) r = c * 𝐞 (-inner ℝ r q) * 𝓕 (φ 1 0) r := by
    rw [fourier_eq, fourier_eq, ← integral_add_left_eq_self _ q, ← integral_const_mul]
    --> ⊢ ∫ (x : Space), 𝐞 (-inner ℝ (q + x) r) • φ c q (q + x) ∂volume = ∫ (a : Space), c * ↑(𝐞 (-inner ℝ r q)) * 𝐞 (-inner ℝ a r) • φ 1 0 a
    simp [φ, Set.indicator, inner_add_left, AddChar.map_add_eq_mul, Circle.smul_def,
      real_inner_comm r q]
    --> ⊢ ∫ (x : Space), if ‖x‖ < ε / 2 then ↑(𝐞 (-inner ℝ x r)) * ↑(𝐞 (-inner ℝ r q)) * (c / ↑V) else 0 ∂volume = ∫ (a : Space), if ‖a‖ < ε / 2 then c * ↑(𝐞 (-inner ℝ r q)) * (↑(𝐞 (-inner ℝ a r)) * (↑V)⁻¹) else 0
    congr! 3
    --> a✝ : ‖x✝‖ < ε / 2
    --> ⊢ ↑(𝐞 (-inner ℝ x✝ r)) * ↑(𝐞 (-inner ℝ r q)) * (c / ↑V) = c * ↑(𝐞 (-inner ℝ r q)) * (↑(𝐞 (-inner ℝ x✝ r)) * (↑V)⁻¹)
    ring
  have plancherel (c q) := hasIntegral_inner_fourier (both c 0) (both 1 q)
  --> plancherel : ∀ (c : ℂ) (q : Space), HasIntegral (fun k => inner ℝ (𝓕 (φ c 0) k) (𝓕 (φ 1 q) k)) (∫ (x : Space), inner ℝ (φ c 0 x) (φ 1 q x))
  have total := plancherel 1 0
  --> total : HasIntegral (fun k => inner ℝ (𝓕 (φ 1 0) k) (𝓕 (φ 1 0) k)) (∫ (x : Space), inner ℝ (φ 1 0 x) (φ 1 0 x))
  have continuous := continuous_fourier (both 1 0).1
  --> continuous : Continuous (𝓕 (φ 1 0))
  simp only [real_inner_self_eq_norm_sq] at total
  --> total : HasIntegral (fun k => ‖𝓕 (φ 1 0) k‖ ^ 2) (∫ (x : Space), ‖φ 1 0 x‖ ^ 2)
  refine ⟨_, ⟨by fun_prop, total.integrable,
    fun r => ⟨by positivity, pow_le_one₀ (norm_nonneg _) ?_⟩, fun q far => ?_⟩, ?_⟩
  --> r : Space  ⊢ ‖𝓕 (φ 1 0) r‖ ≤ 1
  · refine (VectorFourier.norm_fourierIntegral_le_integral_norm ..).trans ?_
    --> ⊢ ∫ (v : Space), ‖φ 1 0 v‖ ≤ 1
    simp [φ, norm_indicator_eq_indicator_norm, measurableSet_ball, hV, abs_of_pos pos, pos.ne']
  -- Its wave `q` is the overlap of two balls at that distance.
  --> q : Space;  far : ε < ‖q‖  ⊢ 𝓕 (fun r => ↑(‖𝓕 (φ 1 0) r‖ ^ 2)) q = 0
  · refine integral_eq_zero_of_forall_integral_inner_eq_zero ℝ _
      ((fourierIntegral_convergent_iff q).2 total.integrable.ofReal) fun c =>
        ((plancherel c q).congr
          (fun r => ?_) (integral_eq_zero_of_ae (.of_forall fun p => ?_)).symm).eq
    --> c : ℂ;  r : Space
    --> ⊢ inner ℝ c (𝐞 (-((innerₗ Space) r) q) • (fun r => ↑(‖𝓕 (φ 1 0) r‖ ^ 2)) r) = inner ℝ (𝓕 (φ c 0) r) (𝓕 (φ 1 q) r)
    · rw [shift c, shift 1 q]
      --> ⊢ … = inner ℝ (c * ↑(𝐞 (-inner ℝ r 0)) * 𝓕 (φ 1 0) r) (1 * ↑(𝐞 (-inner ℝ r q)) * 𝓕 (φ 1 0) r)
      exact congrArg Complex.re (by simp [Circle.smul_def, ← Complex.mul_conj', field])
    --> c : ℂ;  p : Space  ⊢ inner ℝ (φ c 0 p) (φ 1 q p) = 0 p
    · have := norm_le_insert p q
      --> this : ‖q‖ ≤ ‖p‖ + ‖p - q‖
      simp only [φ, Set.indicator, mem_ball_iff_norm, sub_zero]
      --> ⊢ inner ℝ (if ‖p‖ < ε / 2 then c / ↑V else 0) (if ‖p - q‖ < ε / 2 then 1 / ↑V else 0) = 0 p
      split_ifs <;> first | linarith | simp
  --> ⊢ 0 < ∫ (r : Space), ‖𝓕 (φ 1 0) r‖ ^ 2
  · rw [total.eq]
    --> ⊢ 0 < ∫ (x : Space), ‖φ 1 0 x‖ ^ 2
    simp [φ, norm_indicator_eq_indicator_norm, sq, ← Set.inter_indicator_mul, measurableSet_ball,
      hV, pos, pos.ne']

/-- Blurring the walls of a set `Λ` gives a flat container of the same volume, up to the scale `s`.
It is within `δ` of 1 at all points that are at least `r` inside, where `r` doesn't depend on
`Λ`. -/
theorem exists_blur {s δ : ℝ} (hs : 0 < s) (hε : 0 < ε) (hδ : 0 < δ) :
    ∃ r, ∀ Λ, MeasurableSet Λ → volume Λ ≠ ⊤ →
      ∃ χ, IsContainer χ ε ∧ ∫ r, χ r = s ^ 3 * volume.real Λ ∧
        ∀ x, 1 - χ (s • x) ≤ (thickening r Λᶜ).indicator 1 x + δ := by
  obtain ⟨f, hf, pos⟩ := exists_isContainer hε
  -- Scale that kernel to the integral one. It has a small tail beyond `r`.
  --> f : Space → ℝ;  hf : IsContainer f ε;  pos : 0 < ∫ (r : Space), f r
  let g (z) := s ^ 3 / (∫ r, f r) * f (s • z)
  have nonneg (z) : 0 ≤ g z := mul_nonneg (by positivity) (hf.range _).1
  have unit : HasIntegral g 1 :=
    (((HasIntegral.of_integrable hf.integrable).comp_smul s).const_mul _).congr
      (fun _ => rfl) (by rw [abs_of_pos hs]; /-> ⊢ 1 = (s ^ 3 / ∫ (r : Space), f r) * ((∫ (x : Space), f x) / s ^ 3) -/ field)
  obtain ⟨r, tail⟩ :=
    ((tendsto_setIntegral_compl_ball unit.integrable).eventually_le_const hδ).exists
  --> r : ℝ;  tail : ∫ (y : Space) in (ball 0 r)ᶜ, g y ≤ δ
  refine ⟨r, fun Λ hΛ finite => ?_⟩
  -- Convolve it with the set.
  --> Λ : Set Space;  hΛ : MeasurableSet Λ;  finite : volume Λ ≠ ⊤
  let a (y) := Λ.indicator (fun _ => (∫ r, f r)⁻¹) (s⁻¹ • y)
  have ha : HasIntegral a _ := HasIntegral.comp_smul
    ⟨(integrableOn_const finite).integrable_indicator hΛ, integral_indicator_const _ hΛ⟩ s⁻¹
  --> ha : HasIntegral a (volume.real Λ • (∫ (r : Space), f r)⁻¹ / |s⁻¹| ^ 3)
  have eq (x) : (a ⋆ f) (s • x) = ∫ y in Λ, g (x - y) := by
    rw [convolution_lsmul, ← (eq_div_iff (by positivity)).1 (integral_smul_space _ hs.le),
      ← integral_mul_const, ← integral_indicator hΛ]
    --> ⊢ ∫ (a_1 : Space), a (s • a_1) • f (s • x - s • a_1) * s ^ 3 = ∫ (x_1 : Space), Λ.indicator (fun y => g (x - y)) x_1 ∂volume
    simp only [a, inv_smul_smul₀ hs.ne']
    --> ⊢ ∫ (a : Space), Λ.indicator (fun x => (∫ (r : Space), f r)⁻¹) a • f (s • x - s • a) * s ^ 3 = …
    exact congrArg _ (funext fun y => by by_cases h : y ∈ Λ <;> simp [h, g, smul_sub, field])
  refine ⟨a ⋆ f,
    ⟨BddAbove.continuous_convolution_right_of_integrable _
        ⟨1, Set.forall_mem_range.2 fun r => by grind [hf.range r, norm_eq_abs]⟩ ha.integrable
        hf.continuous,
      ha.integrable.integrable_convolution _ hf.integrable, fun r => ?_, fun q far => ?_⟩,
    ?_, fun x => ?_⟩
  --> tail : ∫ (y : Space) in (ball 0 r✝)ᶜ, g y ≤ δ;  r : Space
  --> ⊢ 0 ≤ (a ⋆[ContinuousLinearMap.lsmul ℝ ℝ, volume] f) r ∧ (a ⋆[ContinuousLinearMap.lsmul ℝ ℝ, volume] f) r ≤ 1
  · rw [← smul_inv_smul₀ hs.ne' r, eq, ← unit.eq]
    --> ⊢ 0 ≤ ∫ (y : Space) in Λ, g (s⁻¹ • r - y) ∧ ∫ (y : Space) in Λ, g (s⁻¹ • r - y) ≤ ∫ (x : Space), g x
    exact ⟨integral_nonneg fun _ => nonneg _, setIntegral_comp_sub_le unit.integrable nonneg ..⟩
  --> q : Space;  far : ε < ‖q‖  ⊢ 𝓕 (fun r => ↑((a ⋆[ContinuousLinearMap.lsmul ℝ ℝ, volume] f) r)) q = 0
  · simpa +unfoldPartialApp [hf.flat q far, MeasureTheory.convolution, ← integral_complex_ofReal]
      using fourier_mul_convolution_eq (R := ℂ) ha.integrable.ofReal hf.integrable.ofReal q
  --> ⊢ ∫ (r : Space), (a ⋆[ContinuousLinearMap.lsmul ℝ ℝ, volume] f) r = s ^ 3 * volume.real Λ
  · simp [integral_convolution _ ha.integrable hf.integrable, ha.eq, abs_of_pos hs, field]
  --> x : Space
  --> ⊢ 1 - (a ⋆[ContinuousLinearMap.lsmul ℝ ℝ, volume] f) (s • x) ≤ (thickening r Λᶜ).indicator 1 x + δ
  · have near := le_of_abs_le (abs_setIntegral_sub_le unit.integrable hΛ r x)
    --> near : (∫ (y : Space), g y) - ∫ (y : Space) in Λ, g (x - y) ≤ (∫ (y : Space), |g y|) * (thickening r Λᶜ).indicator 1 x + ∫ (y : Space) in (ball 0 r)ᶜ, |g y|
    simp only [abs_of_nonneg (nonneg _), unit.eq] at near
    --> near : 1 - ∫ (y : Space) in Λ, g (x - y) ≤ 1 * (thickening r Λᶜ).indicator 1 x + ∫ (y : Space) in (ball 0 r)ᶜ, g y
    linarith [eq x]

/-! ### The limit of the states of low energy -/

/-- The Fourier transforms `u` and `v` of two parts of an interaction. With the units `β` of
momentum and `σ` of energy, the first is a repulsion of at least `1 / ρ`, and the second is at least
`e²`. -/
structure IsSplit (β σ : ℝ) (ρ e u v : Space → ℝ) : Prop where
  units : 0 < β ∧ 0 < σ
  decays : Decays u
  integrable : Integrable v ∧ Integrable (cosTransform v)
  /-- The part `u` is positive in space, and `ρ` bounds its reciprocal. -/
  repulsion r : 0 < cosTransform u r ∧ σ ≤ cosTransform u r * ρ (β • r)
  amplitude : IsMultiplier e ∧ Continuous e ∧ ∀ q, e (-q) = e q
  /-- The part `v` is positive in momentum, and `e` lies below its square root. -/
  waves q : e q ^ 2 ≤ β ^ 3 / σ * v (β • q)

/-- Electrons of one species have the same spin, if the first `up` of `N` have spin up. -/
def AreSpecies (species : ℕ → ι) (N up : ℕ) : Prop :=
  ∀ i < N, ∀ j < N, species i = species j → (i < up ↔ j < up)

open Classical in
/-- The fraction of the `N` electrons that have the species `τ`. -/
noncomputable def fraction (species : ℕ → ι) (N : ℕ) (τ : ι) : ℝ := #{i : Fin N | species i = τ} / N

variable (h : IsSplit β σ ρ e u v) {B : Bulk density} {W : Smooth Space} {species : ℕ → ℕ → ι}
  (low : ¬Bounds B κ W b) (hκ : 0 < κ)
  (split : ∀ r, W r = κ * (cosTransform u r + cosTransform v r))
  (spins : ∀ m, AreSpecies (species m) (B.N m) (B.up m)) (ball : density = F * (β / (2 * π)) ^ 3)
  (hE : E = F * (2 * b / κ + (∫ q, v q) - density * ∫ r, cosTransform v r) / σ)
include h low hκ split spins ball hE

/-- Let the interaction `W` be `κ` times the two parts of a split. If `b` is not a lower bound, then
arbitrarily large samples are held by a container, and have squares with the low mean `E`. -/
theorem IsSplit.exists_sample (hε : 0 < ε) :
    ∃ᶠ m in atTop, ∃ (S : Sample ι) (χ : _), S.IsHeld χ ε ∧ SquaresLE S.n S.Γ (β ^ 2 / σ) ρ e E ∧
      S.n 1 = F ∧ ∀ τ, S.nOf τ 1 = F * fraction (species m) (B.N m) τ := by
  obtain ⟨⟨hβ, hσ⟩, hu, ⟨hv, hv'⟩, repulsion, ⟨he, -, even⟩, waves⟩ := h
  --> hu : Decays u;  repulsion : ∀ (r : Space), 0 < cosTransform u r ∧ σ ≤ cosTransform u r * ρ (β • r)
  --> waves : ∀ (q : Space), e q ^ 2 ≤ β ^ 3 / σ * v (β • q);  hβ : 0 < β;  hσ : 0 < σ
  --> hv : Integrable v volume;  hv' : Integrable (cosTransform v) volume;  he : IsMultiplier e
  --> even : ∀ (q : Space), e (-q) = e q
  have hF : 0 < F := pos_of_mul_pos_left (ball ▸ B.density_pos) (by positivity)
  simp only [Bounds, EnergyGE] at low
  --> low : ¬∀ ε > 0, ∃ C ≥ 0, ∃ r, ∀ᶠ (m : ℕ) in atTop, ∀ (ψ : TestFn (Config (B.N m))), IsState (B.N m) (B.up m) ⇑ψ → ↑(B.N m) * (b - ε) ≤ κ * kinetic ⇑ψ + ∫ (x : Config (B.N m)), walled W C r (B.Λ m) x * ψ x ^ 2
  push Not at low
  --> low : ∃ ε > 0, ∀ C ≥ 0, ∀ (r : ℝ), ∃ᶠ (x : ℕ) in atTop, ∃ ψ, IsState (B.N x) (B.up x) ⇑ψ ∧ κ * kinetic ⇑ψ + ∫ (x_1 : Config (B.N x)), walled W C r (B.Λ x) x_1 * ψ x_1 ^ 2 < ↑(B.N x) * (b - ε)
  obtain ⟨slack, pos, low⟩ := low
  -- The wall is so high that it also pays for the background, and for `K` times the leak.
  --> slack : ℝ;  pos : slack > 0
  --> low : ∀ C ≥ 0, ∀ (r : ℝ), ∃ᶠ (x : ℕ) in atTop, ∃ ψ, IsState (B.N x) (B.up x) ⇑ψ ∧ … < ↑(B.N x) * (b - slack)
  obtain ⟨K, hK, large⟩ := exists_pos_lt_mul hε (σ * E)
  --> K : ℝ;  hK : 0 < K;  large : σ * E < K * ε
  obtain ⟨C, hC, r, background⟩ := integral_netCharge_sq_le B hv hv' (div_pos pos hκ)
  --> C : ℝ;  hC : C ≥ 0;  r : ℝ
  --> background : ∀ᶠ (m : ℕ) in atTop, ∀ (x : Config (B.N m)), ∫ (q : Space), v q * ‖netCharge density (B.Λ m) x q‖ ^ 2 ≤ 2 * (pairSum (cosTransform v) x + C * countIn (thickening r (B.Λ m)ᶜ) x) + ↑(B.N m) * (((∫ (q : Space), v q) - density * ∫ (r : Space), cosTransform v r) + slack / κ)
  obtain ⟨r', blur⟩ := exists_blur (div_pos hβ two_pi_pos) hε (δ := slack / κ / K) (by positivity)
  --> r' : ℝ
  --> blur : ∀ (Λ : Set Space), MeasurableSet Λ → volume Λ ≠ ⊤ → ∃ χ, IsContainer χ ε ∧ ∫ (r : Space), χ r = (β / (2 * π)) ^ 3 * volume.real Λ ∧ ∀ (x : Space), 1 - χ ((β / (2 * π)) • x) ≤ (thickening r' Λᶜ).indicator 1 x + slack / κ / K
  refine ((low (κ * (C + K / 2)) (by positivity) (max r r')).and_eventually
    (background.and
      ((B.tendsto_volume.const_mul density).eventually (eventually_abs_sub_lt _ hε)))).mono ?_
  rintro m ⟨⟨ψ, hψ, low⟩, background, room⟩
  --> m : ℕ;  ψ : TestFn (Config (B.N m));  hψ : IsState (B.N m) (B.up m) ⇑ψ
  --> low : κ * kinetic ⇑ψ + ∫ (x : Config (B.N m)), walled W (κ * (C + K / 2)) (max r r') (B.Λ m) x * ψ x ^ 2 < ↑(B.N m) * (b - slack)
  --> background : ∀ (x : Config (B.N m)), ∫ (q : Space), v q * ‖netCharge density (B.Λ m) x q‖ ^ 2 ≤ 2 * (pairSum (cosTransform v) x + C * countIn (thickening r (B.Λ m)ᶜ) x) + ↑(B.N m) * (((∫ (q : Space), v q) - density * ∫ (r : Space), cosTransform v r) + slack / κ)
  --> room : |density * (volume.real (B.Λ m) / ↑(B.N m)) - density * (1 / density)| < ε
  have hN := B.card_pos m
  --> hN : 0 < B.N m
  obtain ⟨c, hc⟩ := exists_shape β (B.measurableSet m) (B.volume_ne_top m)
  --> c : Space →ᵇ ℂ;  hc : ∀ (q : Space), c q = ∫ (y : Space) in B.Λ m, fourierWave (β • q) y
  obtain ⟨χ, hχ, size, blur⟩ := blur _ (B.measurableSet m) (B.volume_ne_top m)
  -- Transform a state of low energy.
  --> χ : Space → ℝ;  hχ : IsContainer χ ε
  --> size : ∫ (r : Space), χ r = (β / (2 * π)) ^ 3 * volume.real (B.Λ m)
  --> blur : ∀ (x : Space), 1 - χ ((β / (2 * π)) • x) ≤ (thickening r' (B.Λ m)ᶜ).indicator 1 x + slack / κ / K
  obtain ⟨φ, s, h, moment⟩ := exists_isTransform (a := F / B.N m) hψ hβ (by positivity)
  --> φ : SchwartzMap (Momenta (B.N m)) ℂ;  s : ℝ
  --> h : IsTransform (⇑φ) β (fun x => s * ψ x) fun x => F / ↑(B.N m) * ψ x ^ 2
  --> moment : β ^ 2 * ∑ i, ∫ (k : Momenta (B.N m)), ‖φ k‖ ^ 2 * ‖k i‖ ^ 2 = 2 * (F / ↑(B.N m)) * kinetic ⇑ψ
  let S : Sample ι := ⟨B.N m, (species m ·), φ,
    fun {i j} ne same => h.antisymm _ (by simp [hψ.2.2.1 _ _ ne (spins m i i.2 j j.2 same)])⟩
  have scaled (r) :
      cosTransform (fun q => β ^ 3 / σ * u (β • q)) (β • r) = cosTransform u r / σ := by
    simp only [cosTransform, mul_assoc, integral_const_mul, inner_smul_right,
      ← real_inner_smul_left]
    --> ⊢ β ^ 3 / σ * ∫ (a : Space), u (β • a) * cos (inner ℝ (β • a) r) = (∫ (q : Space), u q * cos (inner ℝ q r)) / σ
    rw [integral_smul_space (fun q => u q * cos (inner ℝ q r)) hβ.le]
    --> ⊢ β ^ 3 / σ * ((∫ (x : Space), u x * cos (inner ℝ x r)) / β ^ 3) = (∫ (q : Space), u q * cos (inner ℝ q r)) / σ
    field
  replace hu := (hu.dilate β).const_mul (β ^ 3 / σ)
  --> hu : Decays fun x => β ^ 3 / σ * u (β • x)
  have pairs := (h.hasIntegral_transfer (S := S) hu).const_mul σ
  --> pairs : HasIntegral (fun x => σ * (F / ↑(B.N m) * ψ x ^ 2 * (2 * pairSum (fun x => cosTransform (fun x => β ^ 3 / σ * u (β • x)) (β • x)) x))) (σ * S.Γ (transfer fun x => β ^ 3 / σ * u (β • x)))
  have pair {w} (hw : IsPairSquare ρ w) := S.Γ_le_transfer hw hu fun r => by
    --> background✝ : ∀ᶠ (m : ℕ) in atTop, ∀ (x : Config (B.N m)), ∫ (q : Space), v q * ‖netCharge density (B.Λ m) x q‖ ^ 2 ≤ 2 * (pairSum (cosTransform v) x + C * countIn (thickening r✝ (B.Λ m)ᶜ) x) + ↑(B.N m) * (((∫ (q : Space), v q) - density * ∫ (r : Space), cosTransform v r) + slack / κ)
    --> low : κ * kinetic ⇑ψ + ∫ (x : Config (B.N m)), walled W (κ * (C + K / 2)) (max r✝ r') (B.Λ m) x * ψ x ^ 2 < ↑(B.N m) * (b - slack)
    --> background : ∀ (x : Config (B.N m)), … ≤ 2 * (pairSum (cosTransform v) x + C * countIn (thickening r✝ (B.Λ m)ᶜ) x) + …
    --> w : TwoBody;  hw : IsPairSquare ρ w;  r : Space
    --> ⊢ 0 < cosTransform (fun x => β ^ 3 / σ * u (β • x)) r ∧ 1 ≤ cosTransform (fun x => β ^ 3 / σ * u (β • x)) r * ρ r
    rw [← smul_inv_smul₀ hβ.ne' r, scaled, div_mul_eq_mul_div, one_le_div hσ]
    --> ⊢ 0 < cosTransform u (β⁻¹ • r) / σ ∧ σ ≤ cosTransform u (β⁻¹ • r) * ρ (β • β⁻¹ • r)
    exact (repulsion _).imp_left (div_pos · hσ)
  --> pair : ∀ {w : TwoBody}, IsPairSquare ρ w → S.Γ w ≤ S.Γ (transfer fun x => β ^ 3 / σ * u (β • x))
  obtain ⟨V, fluctuation, plasmon⟩ := h.exists_fluctuation (S := S) density hc hβ he even hv waves
  --> V : ℝ
  --> fluctuation : HasIntegral (fun x => F / ↑(B.N m) * ψ x ^ 2 * ∫ (q : Space), v q * ‖netCharge density (B.Λ m) x q‖ ^ 2) V
  --> plasmon : ∀ (B : Space × Space → ℝ), Decays B → (∀ (p q : Space), B (p, q) = -B (q, p)) → plasmonSquare S.n S.Γ e B ≤ β ^ 3 / σ * (V / β ^ 3)
  have leak := h.hasIntegral_outside (S := S) hχ
  --> leak : HasIntegral (fun x => F / ↑(B.N m) * ψ x ^ 2 * ∑ i, (1 - χ ((β / (2 * π)) • x i))) (S.outside χ 1)
  have unit := HasIntegral.const_mul ⟨ψ.integrable_sq, hψ.2.2.2⟩ (F / B.N m)
  -- For each configuration, the walled potential bounds the repulsion, the waves and the leak.
  --> unit : HasIntegral (fun x => F / ↑(B.N m) * ψ x ^ 2) (F / ↑(B.N m) * 1)
  have energy := ((pairs.add fluctuation).add (leak.const_mul K)).le
    (((HasIntegral.of_integrable
      (ψ.integrable_mul_sq (V := walled W (κ * (C + K / 2)) (max r r') (B.Λ m))
        locallyIntegrable_walled)).const_mul (2 * F / B.N m / κ)).add
      (unit.const_mul (B.N m * ((∫ q, v q) - density * (∫ r, cosTransform v r) + 2 * slack / κ))))
    fun x => by
      --> x : Fin S.N → Space  ⊢ (long)
      have wall {s} (le : s ≤ max r r') := countIn_le_countIn (thickening_mono le (B.Λ m)ᶜ) x
      --> wall : ∀ {s : ℝ}, s ≤ max r r' → countIn (thickening s (B.Λ m)ᶜ) x ≤ countIn (thickening (max r r') (B.Λ m)ᶜ) x
      --> ⊢ (long)
      have outside := univ.sum_le_sum fun i _ => blur (x i)
      --> outside : ∑ i, (1 - χ ((β / (2 * π)) • x i)) ≤ ∑ i, ((thickening r' (B.Λ m)ᶜ).indicator 1 (x i) + slack / κ / K)
      --> ⊢ (long)
      have long := background x
      --> long : ∫ (q : Space), v q * ‖netCharge density (B.Λ m) x q‖ ^ 2 ≤ 2 * (pairSum (cosTransform v) x + C * countIn (thickening r (B.Λ m)ᶜ) x) + ↑(B.N m) * (((∫ (q : Space), v q) - density * ∫ (r : Space), cosTransform v r) + slack / κ)
      --> ⊢ (long)
      simp only [walled, pairSum, countIn, scaled, split, sum_add_distrib, ← mul_sum, ← sum_div,
        Fin.sum_const, nsmul_eq_mul] at outside wall long ⊢
      --> wall : ∀ {s : ℝ}, s ≤ max r r' → ∑ i, (thickening s (B.Λ m)ᶜ).indicator 1 (x i) ≤ ∑ i, (thickening (max r r') (B.Λ m)ᶜ).indicator 1 (x i)
      --> long : … ≤ 2 * (∑ i, ∑ j < i, cosTransform v (x i - x j) + C * ∑ i, (thickening r (B.Λ m)ᶜ).indicator 1 (x i)) + …
      --> outside : ∑ i, (1 - χ ((β / (2 * π)) • x i)) ≤ ∑ x_1, (thickening r' (B.Λ m)ᶜ).indicator 1 (x x_1) + ↑S.N * slack / κ / K
      --> ⊢ (long)
      linear_combination (norm := skip) F / B.N m * ψ x ^ 2 *
        (long + K * outside + 2 * C * wall (le_max_left ..) + K * wall (le_max_right ..))
      exact le_of_eq (by field)
  --> energy : σ * S.Γ (transfer fun x => β ^ 3 / σ * u (β • x)) + V + K * S.outside χ 1 ≤ (2 * F / ↑(B.N m) / κ * ∫ (x : Config (B.N m)), walled W (κ * (C + K / 2)) (max r r') (B.Λ m) x * ψ x ^ 2) + ↑(B.N m) * (((∫ (q : Space), v q) - density * ∫ (r : Space), cosTransform v r) + 2 * slack / κ) * (F / ↑(B.N m) * 1)
  have key : SquaresLE S.n S.Γ (β ^ 2 / σ) ρ e (E - K * S.outside χ 1 / σ) :=
    fun w hw B' hB odd => by
      --> w : TwoBody;  hw : IsPairSquare ρ w;  B' : Space × Space → ℝ;  hB : Decays B'
      --> odd : ∀ (p q : Space), B' (p, q) = -B' (q, p)
      --> ⊢ (β ^ 2 / σ * S.n fun x => ‖x‖ ^ 2) + S.Γ w + plasmonSquare S.n S.Γ e B' ≤ E - K * S.outside χ 1 / σ
      rw [hE, Sample.n]
      --> ⊢ (β ^ 2 / σ * ∑ i, ∫ (k : Momenta S.N), ‖S.ψ k‖ ^ 2 * ‖k i‖ ^ 2) + S.Γ w + plasmonSquare S.n S.Γ e B' ≤ F * ((2 * b / κ + ∫ (q : Space), v q) - density * ∫ (r : Space), cosTransform v r) / σ - K * S.outside χ 1 / σ
      linear_combination (norm := skip) pair hw + plasmon B' hB odd +
        (energy + moment + 2 * F / B.N m / κ * low.le) / σ
      exact le_of_eq (by field)
  have norm := (h.norm_sq (S := S)).trans unit.eq
  --> norm : ∫ (k : Momenta S.N), ‖S.ψ k‖ ^ 2 = F / ↑(B.N m) * 1
  refine ⟨S, χ, ⟨hχ, le_of_eq_of_le (congrArg _ ?_) room.le, ?_⟩,
    fun w hw B hB odd => (key hw hB odd).trans ?_, ?_, fun τ => ?_⟩
  --> ⊢ S.room χ - 1 = density * (volume.real (B.Λ m) / ↑(B.N m)) - density * (1 / density)
  · simp only [Sample.room, size, norm, ball]
    --> ⊢ (β / (2 * π)) ^ 3 * volume.real (B.Λ m) * (F / ↑(B.N m) * 1) - 1 = F * (β / (2 * π)) ^ 3 * (volume.real (B.Λ m) / ↑(B.N m)) - F * (β / (2 * π)) ^ 3 * (1 / (F * (β / (2 * π)) ^ 3))
    field
  -- As the kinetic energy is nonnegative and `K` is large, the leak is small.
  --> ⊢ S.outside χ 1 ≤ ε
  · have := le_trans (a := 0) (by unfold n; positivity) key.kinetic_le
    --> this : 0 ≤ E - K * S.outside χ 1 / σ
    rw [sub_nonneg, div_le_iff₀ hσ] at this
    --> this : K * S.outside χ 1 ≤ E * σ
    exact le_of_mul_le_mul_left (by linarith) hK
  --> spins : ∀ (m : ℕ), AreSpecies (species m) (B✝.N m) (B✝.up m)
  --> low✝ : ∀ C ≥ 0, ∀ (r : ℝ), ∃ᶠ (x : ℕ) in atTop, ∃ ψ, IsState (B✝.N x) (B✝.up x) ⇑ψ ∧ κ * kinetic ⇑ψ + ∫ (x_1 : Config (B✝.N x)), walled W C r (B✝.Λ x) x_1 * ψ x_1 ^ 2 < ↑(B✝.N x) * (b - slack)
  --> background✝ : ∀ᶠ (m : ℕ) in atTop, ∀ (x : Config (B✝.N m)), ∫ (q : Space), v q * ‖netCharge density (B✝.Λ m) x q‖ ^ 2 ≤ 2 * (pairSum (cosTransform v) x + C * countIn (thickening r (B✝.Λ m)ᶜ) x) + ↑(B✝.N m) * (((∫ (q : Space), v q) - density * ∫ (r : Space), cosTransform v r) + slack / κ)
  --> ψ : TestFn (Config (B✝.N m));  hψ : IsState (B✝.N m) (B✝.up m) ⇑ψ
  --> low : κ * kinetic ⇑ψ + ∫ (x : Config (B✝.N m)), walled W (κ * (C + K / 2)) (max r r') (B✝.Λ m) x * ψ x ^ 2 < ↑(B✝.N m) * (b - slack)
  --> background : ∀ (x : Config (B✝.N m)), ∫ (q : Space), v q * ‖netCharge density (B✝.Λ m) x q‖ ^ 2 ≤ 2 * (pairSum (cosTransform v) x + C * countIn (thickening r (B✝.Λ m)ᶜ) x) + ↑(B✝.N m) * …
  --> room : |density * (volume.real (B✝.Λ m) / ↑(B✝.N m)) - density * (1 / density)| < ε;  hN : 0 < B✝.N m
  --> hc : ∀ (q : Space), c q = ∫ (y : Space) in B✝.Λ m, fourierWave (β • q) y
  --> size : ∫ (r : Space), χ r = (β / (2 * π)) ^ 3 * volume.real (B✝.Λ m)
  --> blur : ∀ (x : Space), 1 - χ ((β / (2 * π)) • x) ≤ (thickening r' (B✝.Λ m)ᶜ).indicator 1 x + slack / κ / K
  --> φ : SchwartzMap (Momenta (B✝.N m)) ℂ
  --> h : IsTransform (⇑φ) β (fun x => s * ψ x) fun x => F / ↑(B✝.N m) * ψ x ^ 2
  --> moment : β ^ 2 * ∑ i, ∫ (k : Momenta (B✝.N m)), ‖φ k‖ ^ 2 * ‖k i‖ ^ 2 = 2 * (F / ↑(B✝.N m)) * kinetic ⇑ψ
  --> pairs : HasIntegral (fun x => σ * (F / ↑(B✝.N m) * ψ x ^ 2 * …)) …
  --> fluctuation : HasIntegral (fun x => F / ↑(B✝.N m) * ψ x ^ 2 * ∫ (q : Space), v q * ‖netCharge density (B✝.Λ m) x q‖ ^ 2) V
  --> leak : HasIntegral (fun x => F / ↑(B✝.N m) * ψ x ^ 2 * ∑ i, (1 - χ ((β / (2 * π)) • x i))) (S.outside χ 1)
  --> unit : HasIntegral (fun x => F / ↑(B✝.N m) * ψ x ^ 2) (F / ↑(B✝.N m) * 1)
  --> energy : … ≤ (2 * F / ↑(B✝.N m) / κ * ∫ (x : Config (B✝.N m)), walled W (κ * (C + K / 2)) (max r r') (B✝.Λ m) x * ψ x ^ 2) + ↑(B✝.N m) * … * (F / ↑(B✝.N m) * 1)
  --> norm : ∫ (k : Momenta S.N), ‖S.ψ k‖ ^ 2 = F / ↑(B✝.N m) * 1;  w : TwoBody;  hw : IsPairSquare ρ w
  --> B : Space × Space → ℝ;  hB : Decays B;  odd : ∀ (p q : Space), B (p, q) = -B (q, p)
  --> ⊢ E - K * S.outside χ 1 / σ ≤ E
  · grw [← leak.nonneg fun _ =>
      mul_nonneg (by positivity) (sum_nonneg fun _ _ => sub_nonneg.2 (hχ.range _).2)]
    --> ⊢ E - K * 0 / σ ≤ E
    simp
  --> ⊢ S.n 1 = F
  · simp only [n, Pi.one_apply, mul_one, norm, Fin.sum_const, nsmul_eq_mul]
    --> ⊢ ↑S.N * (F / ↑(B.N m)) = F
    exact mul_div_cancel₀ _ (by positivity)
  --> τ : ι
  · simp only [nOf, Pi.one_apply, mul_one, norm, sum_const, nsmul_eq_mul]
    --> ⊢ ↑(#(S.members τ)) * (F / ↑(B.N m)) = F * fraction (species m) (B.N m) τ
    exact mul_div_left_comm ..

/-- **To prove a bound, it is enough to rule out a mixture** whose squares have a mean of at most
`E`. If the fraction of a species converges, then the mixture has its limit. -/
theorem IsSplit.exists_mixture [Fintype ι] : ∃ M : Mixture ι,
    SquaresLE (integral (∑ τ, (M.μ τ).toMeasure)) (∑ τ, ∑ τ', M.Γ τ τ' ·) (β ^ 2 / σ) ρ e E ∧
    ∑ τ, M.density τ = F ∧
    ∀ τ x, Tendsto (fun m => fraction (species m) (B.N m) τ) atTop (𝓝 x) → M.density τ = F * x := by
  choose size growing S χ held low count parts using extraction_forall_of_frequently fun n =>
    h.exists_sample low hκ split spins ball hE (Nat.one_div_pos_of_nat (n := n))
  --> size : ℕ → ℕ;  growing : StrictMono size;  S : ℕ → Sample ι;  χ : ℕ → Space → ℝ
  --> held : ∀ (n : ℕ), (S n).IsHeld (χ n) (1 / (↑n + 1))
  --> low : ∀ (n : ℕ), SquaresLE (S n).n (S n).Γ (β ^ 2 / σ) ρ e E;  count : ∀ (n : ℕ), (S n).n 1 = F
  --> parts : ∀ (n : ℕ) (τ : ι), (S n).nOf τ 1 = F * fraction (species (size n)) (B.N (size n)) τ
  have pos := div_pos (pow_pos h.units.1 2) h.units.2
  --> pos : 0 < β ^ 2 / σ
  obtain ⟨M, limit⟩ :=
    Sample.exists_mixture held count fun m => (le_div_iff₀' pos).2 (low m).kinetic_le
  -- No electrons get lost in the limit.
  --> M : Mixture ι;  limit : IsLimit S M.μ M.Γ
  have each (τ) : Tendsto (S · |>.nOf τ 1) (hyperfilter ℕ) (𝓝 (M.density τ)) := by
    simpa only [M.integral_μ, mul_one] using! limit.one τ (.const 1)
  refine ⟨M, limit.squaresLE pos h.amplitude.1 h.amplitude.2.1 low, ?_, fun τ x tends => ?_⟩
  --> ⊢ ∑ τ, M.density τ = F
  · exact tendsto_nhds_unique ((tendsto_finsetSum _ fun τ _ => each τ).congr
      fun m => Eq.trans (by exact sum_members ..) (count m)) tendsto_const_nhds
  --> τ : ι;  x : ℝ;  tends : Tendsto (fun m => fraction (species m) (B.N m) τ) atTop (𝓝 x)
  · exact tendsto_nhds_unique ((each τ).congr (parts · τ))
      (((tends.comp growing.tendsto_atTop).const_mul F).mono_left Nat.hyperfilter_le_atTop)

end Jellium.Sample

end Jellium.Lower.Sample.Main

/-!
----------------------------------------------------------------------------------------------------
# Chapter 26. Rotation-invariant kernels

The harmonic oscillator gives a basis for kernels of three vectors.

* `Invariants.Invariant`: Invariant kernels of three vectors
* `Invariants.Basis`: An orthonormal basis of the invariant kernels
* `Invariants.Axial`: Kernels with the first vector on the axis
* `Invariants.Mixing`: Mixing two vectors
* `Invariants.Waves`: Polynomials times the Gaussian
* `Invariants.Products`: Products of two orbitals
* `Invariants.Mehler`: Orbitals off the real line
* `Invariants.Balls`: The overlap of an orbital with a ball
* `Invariants.Steps`: Radial step functions
-/

section Jellium.Math.Invariants.Invariant

/-!
# Invariant kernels of three vectors

A collision that conserves momentum depends on three vectors, and in an isotropic gas only on their
six inner products. We need a finite basis for such kernels that treats all channels alike, so that
crossing is exact.

`invariants n` is the space of polynomials of degree at most `n` in the inner products, and
`kernels n` the same times a Gaussian. We call `n` the *order*. These spaces have finite dimension,
and are closed under orthogonal changes of the three vectors. The other files of this folder give
them an orthonormal basis (`Basis`), turn a kernel into matrices (`Axial`), and compute the changes
of vectors (`Mixing`).

## Main statements

* `coupled_mem`: three solid harmonics, coupled to a scalar, are such a polynomial.
* `comp_mix_mem_kernels`: mixing two vectors preserves the order.
-/

open Finset MeasureTheory
open scoped RealInnerProductSpace Polynomial Shortcuts

noncomputable section

namespace Jellium.Oscillator

variable {n n' : ℕ} {f g : Triple → ℝ}

/-! ### Polynomials in the inner products -/

/-- The six inner products. -/
def innerProducts (i : Fin 6) (x : Triple) : ℝ :=
  ![‖x.1‖ ^ 2, ‖x.2.1‖ ^ 2, ‖x.2.2‖ ^ 2, ⟪x.2.1, x.2.2⟫, ⟪x.1, x.2.2⟫, ⟪x.1, x.2.1⟫] i

/-- The monomial in the six inner products with the exponents `e`. -/
def gramPower (e : Fin 6 → ℕ) (x : Triple) : ℝ := ∏ i, innerProducts i x ^ e i

theorem gramPower_apply (e : Fin 6 → ℕ) (x y z : Space) :
    gramPower e (x, y, z) =
      (‖x‖ ^ 2) ^ e 0 * (‖y‖ ^ 2) ^ e 1 * (‖z‖ ^ 2) ^ e 2 * ⟪y, z⟫ ^ e 3 * ⟪x, z⟫ ^ e 4 *
        ⟪x, y⟫ ^ e 5 := by
  simp [gramPower, innerProducts, Fin.prod_univ_succ, mul_assoc]

/-- The polynomials of degree at most `n` in the inner products. -/
def invariants (n : ℕ) : Submodule ℝ (Triple → ℝ) := .span ℝ (gramPower '' {e | ∑ i, e i ≤ n})

theorem gramPower_mem (e : Fin 6 → ℕ) : gramPower e ∈ invariants (∑ i, e i) :=
  Submodule.subset_span ⟨e, le_refl (∑ i, e i), rfl⟩

theorem invariants_mono (h : n ≤ n') : invariants n ≤ invariants n' :=
  Submodule.span_mono (Set.image_mono fun _ he => le_trans he h)

theorem map_mem_of_gramPower {S : Submodule ℝ (Triple → ℝ)} (L : Module.End ℝ (Triple → ℝ))
    (hf : f ∈ invariants n) (h : ∀ e, ∑ i, e i ≤ n → L (gramPower e) ∈ S) : L f ∈ S :=
  (L.map_span_le _ S).2 (Set.forall_mem_image.2 h) (Submodule.mem_map_of_mem hf)

-- The orders of two factors add.
instance : SetLike.GradedMonoid invariants where
  one_mem := Submodule.subset_span ⟨0, by simp, funext fun x => by simp [gramPower]⟩
  mul_mem _ _ _ g hf hg := map_mem_of_gramPower (.mulRight ℝ g) hf fun e he =>
    map_mem_of_gramPower (.mulLeft ℝ (gramPower e)) hg fun e' he' =>
      Submodule.subset_span ⟨e + e', sum_add_distrib.trans_le (add_le_add he he'),
        funext fun x => by simp [gramPower, pow_add, prod_mul_distrib]⟩

theorem innerProducts_mem (i : Fin 6) : innerProducts i ∈ invariants 1 :=
  Submodule.subset_span
    ⟨Pi.single i 1, by simp, funext fun x => by simp [gramPower, Pi.single_apply]⟩

/-- A linear combination of the three vectors. -/
inductive IsCombination : (Triple → Space) → Prop
  | first : IsCombination (·.1)
  | second : IsCombination (·.2.1)
  | third : IsCombination (·.2.2)
  | smul {u} (c : ℝ) : IsCombination u → IsCombination fun x => c • u x
  | add {u v} : IsCombination u → IsCombination v → IsCombination fun x => u x + v x

variable {u v w : Triple → Space}

/-- An inner product of two linear combinations is linear in the six inner products. -/
theorem IsCombination.inner_mem (hu : IsCombination u) (hv : IsCombination v) :
    (fun x => ⟪u x, v x⟫) ∈ invariants 1 := by
  have base := innerProducts_mem
  --> base : ∀ (i : Fin 6), innerProducts i ∈ invariants 1
  simp [Fin.forall_fin_succ, funext (innerProducts.eq_1 _)] at base
  --> base : (fun x => ‖x.1‖ ^ 2) ∈ invariants 1 ∧ (fun x => ‖x.2.1‖ ^ 2) ∈ invariants 1 ∧ (fun x => ‖x.2.2‖ ^ 2) ∈ invariants 1 ∧ (fun x => ⟪x.2.1, x.2.2⟫) ∈ invariants 1 ∧ (fun x => ⟪x.1, x.2.2⟫) ∈ invariants 1 ∧ (fun x => ⟪x.1, x.2.1⟫) ∈ invariants 1
  induction hu with
  --> c : ℝ;  a✝ : IsCombination u✝;  ih : (fun x => ⟪u✝ x, v x⟫) ∈ invariants 1
  --> ⊢ (fun x => ⟪(fun x => c • u✝ x) x, v x⟫) ∈ invariants 1
  | smul c _ ih => simpa only [real_inner_smul_left] using! Submodule.smul_mem _ c ih
  --> a✝¹ : IsCombination u✝;  a✝ : IsCombination v✝;  ih : (fun x => ⟪u✝ x, v x⟫) ∈ invariants 1
  --> ih' : (fun x => ⟪v✝ x, v x⟫) ∈ invariants 1
  --> ⊢ (fun x => ⟪(fun x => u✝ x + v✝ x) x, v x⟫) ∈ invariants 1
  | add _ _ ih ih' => simpa only [inner_add_left] using! add_mem ih ih'
  | _ =>
    induction hv with
    | smul c _ ih => simpa only [real_inner_smul_right] using! Submodule.smul_mem _ c ih
    | add _ _ ih ih' => simpa only [inner_add_right] using! add_mem ih ih'
    | _ => simp_all [real_inner_comm]

/-- A linear change of the three vectors can't raise the order. -/
theorem comp_mem_invariants (hf : f ∈ invariants n) (hu : IsCombination u) (hv : IsCombination v)
    (hw : IsCombination w) : (fun x => f (u x, v x, w x)) ∈ invariants n := by
  refine map_mem_of_gramPower (.funLeft ℝ ℝ fun x => (u x, v x, w x)) hf
    fun e he => invariants_mono he ?_
  --> e : Fin 6 → ℕ;  he : ∑ i, e i ≤ n
  --> ⊢ (LinearMap.funLeft ℝ ℝ fun x => (u x, v x, w x)) (gramPower e) ∈ invariants (∑ i, e i)
  have : ∀ i, (fun x => innerProducts i (u x, v x, w x)) ∈ invariants 1 := by
    simp only [innerProducts, ← real_inner_self_eq_norm_sq, Fin.forall_fin_succ,
      Matrix.cons_val_succ, Matrix.cons_val_zero, IsCombination.inner_mem, hu, hv, hw,
      IsEmpty.forall_iff, and_self]
  convert SetLike.prod_pow_mem_graded invariants _ _ (F := univ) e fun i _ => this i using 2
  --> ⊢ ∑ i, e i = ∑ k, e k • 1
  · simp
  --> ⊢ … = ∏ k, (fun x => innerProducts k (u x, v x, w x)) ^ e k
  · exact funext fun x => by simp [gramPower]

/-! ### Coupled harmonics are such polynomials -/

/-- The coefficients of a polynomial lie in every subspace that contains its values. -/
theorem mem_of_forall_sum_smul_mem {V : Type*} [AddCommGroup V] [Module ℝ V] {S : Submodule ℝ V}
    {c : ℕ → V} (h : ∀ t : ℝ, ∑ k ∈ range n, t ^ k • c k ∈ S) {k : ℕ} (hk : k < n) : c k ∈ S := by
  refine (Subspace.forall_mem_dualAnnihilator_apply_eq_zero_iff ..).1 fun φ hφ => ?_
  --> φ : Module.Dual ℝ V;  hφ : φ ∈ S.dualAnnihilator  ⊢ φ (c k) = 0
  have : ∑ k ∈ range n, Polynomial.monomial k (φ (c k)) = 0 := Polynomial.funext fun t => by
    --> t : ℝ  ⊢ Polynomial.eval t (∑ k ∈ range n, (Polynomial.monomial k) (φ (c k))) = Polynomial.eval t 0
    simpa [Polynomial.eval_finsetSum, mul_comm] using (S.mem_dualAnnihilator φ).1 hφ _ (h t)
  simpa [Polynomial.coeff_monomial, hk] using congr(($this).coeff k)

/-- A moment of the uniform distribution of directions. -/
def directionMoment (a b c : ℕ) (x : Triple) : ℝ :=
  ∫ p, ⟪x.1, p⟫ ^ a * ⟪x.2.1, p⟫ ^ b * ⟪x.2.2, p⟫ ^ c ∂directions

/-- The moments of the directions are polynomials in the inner products. By polarisation, this
follows from the case of a single vector. -/
theorem directionMoment_mem (a b c : ℕ) : directionMoment a b c ∈ invariants ((a + b + c) / 2) := by
  let S := invariants ((a + b + c) / 2)
  -- A mixed moment of `u` and `v` is a coefficient of the moment along `t u + v`.
  have polarise (u v : Triple → Space) (i j k : ℕ)
      (h : ∀ t : ℝ, (fun x => ∫ p, ⟪t • u x + v x, p⟫ ^ (i + j) * ⟪x.2.2, p⟫ ^ k ∂directions) ∈ S) :
      (fun x => directionMoment i j k (u x, v x, x.2.2)) ∈ S := by
    have := mem_of_forall_sum_smul_mem (S := S) (n := i + j + 1) (k := i)
      (c := fun r =>
        ((i + j).choose r : ℝ) • fun x => directionMoment r (i + j - r) k (u x, v x, x.2.2))
      (fun t => ?_) (by omega)
    --> this : (↑((i + j).choose i) • fun x => directionMoment i (i + j - i) k (u x, v x, x.2.2)) ∈ S
    · rwa [S.smul_mem_iff (by simp [Nat.choose_eq_zero_iff]), Nat.add_sub_cancel_left] at this
    --> t : ℝ
    --> ⊢ (∑ k_1 ∈ range (i + j + 1), t ^ k_1 • ↑((i + j).choose k_1) • fun x => directionMoment k_1 (i + j - k_1) k (u x, v x, x.2.2)) ∈ S
    convert h t with x
    --> x : Triple  ⊢ … x = ∫ (p : Space), ⟪t • u x + v x, p⟫ ^ (i + j) * ⟪x.2.2, p⟫ ^ k ∂directions
    simp (disch := fun_prop) only [inner_add_left, real_inner_smul_left, add_pow, sum_mul,
      average_sum, Finset.sum_apply, Pi.smul_apply, directionMoment, ← integral_smul]
    --> ⊢ ∑ x_1 ∈ range (i + j + 1), ∫ (a : Space), t ^ x_1 • ↑((i + j).choose x_1) • (⟪u x, a⟫ ^ x_1 * ⟪v x, a⟫ ^ (i + j - x_1) * ⟪x.2.2, a⟫ ^ k) ∂directions = ∑ i_1 ∈ range (i + j + 1), ∫ (u_1 : Space), (t * ⟪u x, u_1⟫) ^ i_1 * ⟪v x, u_1⟫ ^ (i + j - i_1) * ↑((i + j).choose i_1) * ⟪x.2.2, u_1⟫ ^ k ∂directions
    congr! 3
    --> a✝ : x✝¹ ∈ range (i + j + 1);  x✝ : Space
    --> ⊢ t ^ x✝¹ • ↑((i + j).choose x✝¹) • (⟪u x, x✝⟫ ^ x✝¹ * ⟪v x, x✝⟫ ^ (i + j - x✝¹) * ⟪x.2.2, x✝⟫ ^ k) = (t * ⟪u x, x✝⟫) ^ x✝¹ * ⟪v x, x✝⟫ ^ (i + j - x✝¹) * ↑((i + j).choose x✝¹) * ⟪x.2.2, x✝⟫ ^ k
    ring
  refine polarise (·.1) (·.2.1) a b c fun s => ?_
  --> s : ℝ  ⊢ (fun x => ∫ (p : Space), ⟪s • x.1 + x.2.1, p⟫ ^ (a + b) * ⟪x.2.2, p⟫ ^ c ∂directions) ∈ S
  have := polarise (fun x => s • x.1 + x.2.1) (·.2.2) (a + b) c 0 fun t => ?_
  --> this : (fun x => directionMoment (a + b) c 0 (s • x.1 + x.2.1, x.2.2, x.2.2)) ∈ S
  · simpa [directionMoment] using this
  -- After two such steps one vector is left, whose moment is a power of its length.
  --> t : ℝ
  --> ⊢ (fun x => ∫ (p : Space), ⟪t • (s • x.1 + x.2.1) + x.2.2, p⟫ ^ (a + b + c) * ⟪x.2.2, p⟫ ^ 0 ∂directions) ∈ S
  have h : IsCombination fun x => t • (s • x.1 + x.2.1) + x.2.2 :=
    .add (.smul _ (.add (.smul _ .first) .second)) .third
  obtain ⟨C, hC⟩ := exists_average_inner_pow_mul (a + b + c) 0
  --> C : ℝ
  --> hC : ∀ (m : ℤ) (x : Space), ∫ (u : Space), ⟪x, u⟫ ^ (a + b + c) * harmonic 0 m u ∂directions = C * ((‖x‖ ^ 2) ^ ((a + b + c - 0) / 2) * harmonic 0 m x)
  replace hC := hC 0
  --> hC : ∀ (x : Space), ∫ (u : Space), ⟪x, u⟫ ^ (a + b + c) * harmonic 0 0 u ∂directions = C * ((‖x‖ ^ 2) ^ ((a + b + c - 0) / 2) * harmonic 0 0 x)
  simp only [harmonic_zero, mul_one] at hC
  --> hC : ∀ (x : Space), ∫ (u : Space), ⟪x, u⟫ ^ (a + b + c) ∂directions = C * (‖x‖ ^ 2) ^ ((a + b + c - 0) / 2)
  simpa [hC] using!
    Submodule.smul_mem _ C (SetLike.pow_mem_graded ((a + b + c) / 2) (h.inner_mem h))

/-- The invariant that is made of three solid harmonics. -/
def coupled (l₀ l₁ l₂ : ℕ) (x : Triple) : ℝ :=
  ∑ m₂ ∈ helicities l₂, ∑ m₁ ∈ helicities l₁, ∑ m₀ ∈ helicities l₀,
    threeJ l₀ l₁ l₂ m₀ m₁ m₂ * (harmonic l₀ m₀ x.1 * harmonic l₁ m₁ x.2.1 * harmonic l₂ m₂ x.2.2)

/-- Three harmonics, coupled to a scalar, are a polynomial in the inner products. -/
theorem coupled_mem (l₀ l₁ l₂ : ℕ) : coupled l₀ l₁ l₂ ∈ invariants ((l₀ + l₁ + l₂) / 2) := by
  -- They are the mean of three zonal harmonics, over a common direction.
  have average (x) : coupled l₀ l₁ l₂ x = (√(gauntNorm l₀ l₁ l₂))⁻¹ *
      ∫ u, zonal l₀ x.1 u * zonal l₁ x.2.1 u * zonal l₂ x.2.2 u ∂directions := by
    simp (disch := fun_prop) only [coupled, threeJ, gaunt, zonal, mul_sum, sum_mul, average_sum,
      ← integral_const_mul, ← integral_mul_const, ← integral_div]
    congr! 5
    --> x✝³ : ℤ;  a✝² : x✝³ ∈ helicities l₂;  x✝² : ℤ;  a✝¹ : x✝² ∈ helicities l₁;  x✝¹ : ℤ
    --> a✝ : x✝¹ ∈ helicities l₀;  x✝ : Space
    --> ⊢ harmonic l₀ x✝¹ x✝ * harmonic l₁ x✝² x✝ * harmonic l₂ x✝³ x✝ / √(gauntNorm l₀ l₁ l₂) * (harmonic l₀ x✝¹ x.1 * harmonic l₁ x✝² x.2.1 * harmonic l₂ x✝³ x.2.2) = (√(gauntNorm l₀ l₁ l₂))⁻¹ * (harmonic l₀ x✝¹ x.1 * harmonic l₀ x✝¹ x✝ * (harmonic l₁ x✝² x.2.1 * harmonic l₁ x✝² x✝) * (harmonic l₂ x✝³ x.2.2 * harmonic l₂ x✝³ x✝))
    ring
  -- By the addition theorem, that is a combination of moments.
  choose c hc using exists_zonal_eq
  --> c : ℕ → ℕ → ℝ
  --> hc : ∀ (l : ℕ) (x y : Space), zonal l x y = ∑ n ∈ range (l / 2 + 1), c l n * (‖x‖ ^ 2 * ‖y‖ ^ 2) ^ n * ⟪x, y⟫ ^ (l - 2 * n)
  have : coupled l₀ l₁ l₂ =
      ∑ k ∈ range (l₂ / 2 + 1), ∑ j ∈ range (l₁ / 2 + 1), ∑ i ∈ range (l₀ / 2 + 1),
        (c l₀ i * c l₁ j * c l₂ k / √(gauntNorm l₀ l₁ l₂)) •
          (gramPower ![i, j, k, 0, 0, 0] *
            directionMoment (l₀ - 2 * i) (l₁ - 2 * j) (l₂ - 2 * k)) := by
    ext ⟨x, y, z⟩
    --> x y z : Space  ⊢ coupled l₀ l₁ l₂ (x, y, z) = (∑ k ∈ range (l₂ / 2 + 1), …) (x, y, z)
    rw [average, average_congr fun u hu => by rw [hc, hc, hc, hu]]
    --> ⊢ (√(gauntNorm l₀ l₁ l₂))⁻¹ * ∫ (u : Space), ((∑ n ∈ range (l₀ / 2 + 1), c l₀ n * (‖(x, y, z).1‖ ^ 2 * 1 ^ 2) ^ n * ⟪(x, y, z).1, u⟫ ^ (l₀ - 2 * n)) * ∑ n ∈ range (l₁ / 2 + 1), c l₁ n * (‖(x, y, z).2.1‖ ^ 2 * 1 ^ 2) ^ n * ⟪(x, y, z).2.1, u⟫ ^ (l₁ - 2 * n)) * ∑ n ∈ range (l₂ / 2 + 1), c l₂ n * (‖(x, y, z).2.2‖ ^ 2 * 1 ^ 2) ^ n * ⟪(x, y, z).2.2, u⟫ ^ (l₂ - 2 * n) ∂directions = …
    simp (disch := fun_prop) only [mul_sum, sum_mul, average_sum]
    --> ⊢ ∑ x_1 ∈ range (l₂ / 2 + 1), ∑ x_2 ∈ range (l₁ / 2 + 1), ∑ i ∈ range (l₀ / 2 + 1), (√(gauntNorm l₀ l₁ l₂))⁻¹ * ∫ (u : Space), c l₀ i * (‖x‖ ^ 2 * 1 ^ 2) ^ i * ⟪x, u⟫ ^ (l₀ - 2 * i) * (c l₁ x_2 * (‖y‖ ^ 2 * 1 ^ 2) ^ x_2 * ⟪y, u⟫ ^ (l₁ - 2 * x_2)) * (c l₂ x_1 * (‖z‖ ^ 2 * 1 ^ 2) ^ x_1 * ⟪z, u⟫ ^ (l₂ - 2 * x_1)) ∂directions = …
    simp only [Finset.sum_apply, Pi.smul_apply, Pi.mul_apply, smul_eq_mul, gramPower_apply,
      Matrix.cons_val, directionMoment, ← integral_const_mul]
    congr! 5
    --> a✝² : x✝³ ∈ range (l₂ / 2 + 1);  a✝¹ : x✝² ∈ range (l₁ / 2 + 1);  a✝ : x✝¹ ∈ range (l₀ / 2 + 1)
    --> ⊢ (long)
    ring
  rw [this]
  --> ⊢ ∑ k ∈ range (l₂ / 2 + 1), ∑ j ∈ range (l₁ / 2 + 1), ∑ i ∈ range (l₀ / 2 + 1), (c l₀ i * c l₁ j * c l₂ k / √(gauntNorm l₀ l₁ l₂)) • (gramPower ![i, j, k, 0, 0, 0] * directionMoment (l₀ - 2 * i) (l₁ - 2 * j) (l₂ - 2 * k)) ∈ invariants ((l₀ + l₁ + l₂) / 2)
  refine sum_mem fun k hk => sum_mem fun j hj => sum_mem fun i hi =>
    Submodule.smul_mem _ _
      (invariants_mono ?_ (SetLike.mul_mem_graded (gramPower_mem _) (directionMoment_mem _ _ _)))
  --> k : ℕ;  hk : k ∈ range (l₂ / 2 + 1);  j : ℕ;  hj : j ∈ range (l₁ / 2 + 1);  i : ℕ
  --> hi : i ∈ range (l₀ / 2 + 1)
  --> ⊢ ∑ i_1, ![i, j, k, 0, 0, 0] i_1 + (l₀ - 2 * i + (l₁ - 2 * j) + (l₂ - 2 * k)) / 2 ≤ (l₀ + l₁ + l₂) / 2
  simp [Fin.sum_univ_six] at hi hj hk ⊢
  --> hi : i ≤ l₀ / 2;  hj : j ≤ l₁ / 2;  hk : k ≤ l₂ / 2
  --> ⊢ i + j + k + (l₀ - 2 * i + (l₁ - 2 * j) + (l₂ - 2 * k)) / 2 ≤ (l₀ + l₁ + l₂) / 2
  omega

/-! ### Kernels -/

/-- The ground state of three oscillators. -/
def envelope (x : Triple) : ℝ := gauss (‖x.1‖ ^ 2) * (gauss (‖x.2.1‖ ^ 2) * gauss (‖x.2.2‖ ^ 2))

/-- The invariant polynomials of order at most `n`, times the Gaussian. -/
def kernels (n : ℕ) : Submodule ℝ (Triple → ℝ) := (invariants n).map (.mulRight ℝ envelope)

theorem kernels_eq_span (n : ℕ) :
    kernels n = .span ℝ ((gramPower · * envelope) '' {e | ∑ i, e i ≤ n}) := by
  rw [kernels, invariants, Submodule.map_span, Set.image_image]
  --> ⊢ Submodule.span ℝ ((fun x => (LinearMap.mulRight ℝ envelope) (gramPower x)) '' {e | ∑ i, e i ≤ n}) = …
  rfl

/-- Replaces two vectors by two linear combinations. For `c² + s² = 1` this is a reflection, and for
`c = s` it gives their sum and difference. -/
def mix (c s : ℝ) (x : Space × Space) : Space × Space := (c • x.1 + s • x.2, s • x.1 - c • x.2)

/-- Mixing two vectors is an isometry of `ℝ⁶`. -/
theorem inner_mix {c s : ℝ} (h : c ^ 2 + s ^ 2 = 1) (x y : Space × Space) :
    ⟪(mix c s x).1, (mix c s y).1⟫ + ⟪(mix c s x).2, (mix c s y).2⟫ = ⟪x.1, y.1⟫ + ⟪x.2, y.2⟫ := by
  simp only [mix, inner_add_left, inner_add_right, inner_sub_left, inner_sub_right,
    real_inner_smul_left, real_inner_smul_right]
  --> ⊢ c * (c * ⟪x.1, y.1⟫) + c * (s * ⟪x.2, y.1⟫) + (s * (c * ⟪x.1, y.2⟫) + s * (s * ⟪x.2, y.2⟫)) + (s * (s * ⟪x.1, y.1⟫) - s * (c * ⟪x.2, y.1⟫) - (c * (s * ⟪x.1, y.2⟫) - c * (c * ⟪x.2, y.2⟫))) = ⟪x.1, y.1⟫ + ⟪x.2, y.2⟫
  linear_combination (⟪x.1, y.1⟫ + ⟪x.2, y.2⟫) * h

theorem norm_mix {c s : ℝ} (h : c ^ 2 + s ^ 2 = 1) (x : Space × Space) :
    ‖(mix c s x).1‖ ^ 2 + ‖(mix c s x).2‖ ^ 2 = ‖x.1‖ ^ 2 + ‖x.2‖ ^ 2 := by
  simpa only [real_inner_self_eq_norm_sq] using inner_mix h x x

theorem mix_mix {c s : ℝ} (h : c ^ 2 + s ^ 2 = 1) (x : Space × Space) :
    mix c s (mix c s x) = x := by
  refine Prod.ext ?_ ?_ <;> simp only [mix] <;> match_scalars <;> linarith

/-- Mixing two vectors preserves the order of a kernel. -/
theorem comp_mix_mem_kernels (hf : f ∈ kernels n) {c s : ℝ} (h : c ^ 2 + s ^ 2 = 1) :
    (fun x : Triple => f (x.1, mix c s x.2)) ∈ kernels n := by
  obtain ⟨p, hp, rfl⟩ := hf
  --> p : Triple → ℝ;  hp : p ∈ ↑(invariants n)
  --> ⊢ (fun x => (LinearMap.mulRight ℝ envelope) p (x.1, mix c s x.2)) ∈ kernels n
  refine ⟨_, comp_mem_invariants hp .first (.add (.smul c .second) (.smul s .third))
    (.add (.smul s .second) (.smul (-c) .third)), funext fun x => ?_⟩
  --> x : Triple
  --> ⊢ (LinearMap.mulRight ℝ envelope) (fun x => p (x.1, c • x.2.1 + s • x.2.2, s • x.2.1 + -c • x.2.2)) x = …
  simp only [LinearMap.mulRight_apply, Pi.mul_apply, envelope, gauss_mul_gauss, norm_mix h]
  --> ⊢ … * (gauss (‖x.1‖ ^ 2) * (Real.exp (-(‖x.2.1‖ ^ 2 + ‖x.2.2‖ ^ 2) / 4) / √(2 * Real.pi) ^ 3)) = p (x.1, mix c s x.2) * (gauss (‖x.1‖ ^ 2) * (Real.exp (-(‖x.2.1‖ ^ 2 + ‖x.2.2‖ ^ 2) / 4) / √(2 * Real.pi) ^ 3))
  simp only [mix, neg_smul, sub_eq_add_neg]

/-- Kernels of finite order decay exponentially. -/
theorem decays_of_mem_kernels (hf : f ∈ kernels n) : Decays f := by
  rw [kernels_eq_span] at hf
  --> hf : f ∈ Submodule.span ℝ ((fun x => gramPower x * envelope) '' {e | ∑ i, e i ≤ n})
  induction hf using Submodule.span_induction with
  --> ⊢ Decays 0
  | zero => exact .zero
  --> hx✝ : x✝ ∈ Submodule.span ℝ ((fun x => gramPower x * envelope) '' {e | ∑ i, e i ≤ n})
  --> hy✝ : y✝ ∈ Submodule.span ℝ ((fun x => gramPower x * envelope) '' {e | ∑ i, e i ≤ n});  hf : Decays x✝
  --> hg : Decays y✝  ⊢ Decays (x✝ + y✝)
  | add _ _ _ _ hf hg => exact hf.add hg
  --> c : ℝ;  hx✝ : x✝ ∈ Submodule.span ℝ ((fun x => gramPower x * envelope) '' {e | ∑ i, e i ≤ n})
  --> hf : Decays x✝  ⊢ Decays (c • x✝)
  | smul c _ _ hf => exact hf.const_mul c
  | mem _ h =>
    --> h : x✝ ∈ (fun x => gramPower x * envelope) '' {e | ∑ i, e i ≤ n}  ⊢ Decays x✝
    obtain ⟨e, -, rfl⟩ := h
    --> e : Fin 6 → ℕ  ⊢ Decays ((fun x => gramPower x * envelope) e)
    refine (decays_gauss.mul_prod (decays_gauss.mul_prod decays_gauss)).poly_mul (D := 1)
      (n := 2 * ∑ i, e i) (g := gramPower e) (fun x => ?_) (measurable_prod _ fun i _ =>
        (Continuous.measurable
          (by unfold innerProducts; fin_cases i <;> simp <;> fun_prop)).pow_const _)
    --> x : Triple  ⊢ |gramPower e x| ≤ 1 * (1 + ‖x‖) ^ (2 * ∑ i, e i)
    have h : ‖x‖ ≤ 1 + ‖x‖ := by simp
    rw [norm_prod_le_iff, norm_prod_le_iff] at h
    --> h : ‖x.1‖ ≤ 1 + ‖x‖ ∧ ‖x.2.1‖ ≤ 1 + ‖x‖ ∧ ‖x.2.2‖ ≤ 1 + ‖x‖
    rw [one_mul, pow_mul, ← prod_pow_eq_pow_sum, gramPower, abs_prod]
    --> ⊢ ∏ x_1, |innerProducts x_1 x ^ e x_1| ≤ ∏ i, ((1 + ‖x‖) ^ 2) ^ e i
    simp only [abs_pow, innerProducts, ← real_inner_self_eq_norm_sq]
    --> ⊢ ∏ x_1, |![⟪x.1, x.1⟫, ⟪x.2.1, x.2.1⟫, ⟪x.2.2, x.2.2⟫, ⟪x.2.1, x.2.2⟫, ⟪x.1, x.2.2⟫, ⟪x.1, x.2.1⟫] x_1| ^ e x_1 ≤ ∏ i, ((1 + ‖x‖) ^ 2) ^ e i
    gcongr with i
    --> i : Fin 6;  a✝ : i ∈ univ
    --> ⊢ |![⟪x.1, x.1⟫, ⟪x.2.1, x.2.1⟫, ⟪x.2.2, x.2.2⟫, ⟪x.2.1, x.2.2⟫, ⟪x.1, x.2.2⟫, ⟪x.1, x.2.1⟫] i| ≤ (1 + ‖x‖) ^ 2
    fin_cases i <;> exact (abs_real_inner_le_norm ..).trans (by rw [sq]; gcongr <;> tauto)

end Jellium.Oscillator

end

end Jellium.Math.Invariants.Invariant

section Jellium.Math.Invariants.Basis

/-!
# An orthonormal basis of the invariant kernels

A *subshell* is a pair `(n, l)`. The kernel `basis a b c` couples the orbitals of three subshells to
a scalar. These kernels are orthonormal, and there are as many of them as monomials in the six inner
products. So every kernel has an expansion (`exists_expands`).

`Expands K f C` says that `C` is the array of coefficients of `f`. Its lemmas translate operations
on kernels into operations on arrays. In particular, permuting the three vectors just permutes the
indices, and Parseval's identity gives the norms.
-/

open Finset MeasureTheory
open scoped Shortcuts

noncomputable section

namespace Jellium.Oscillator

/-- The number of radial nodes and the angular momentum. -/
abbrev Subshell := ℕ × ℕ

/-- All the subshells that can occur up to the order `K`. -/
def subshells (K : ℕ) : Finset Subshell := range (K + 1) ×ˢ range (K + 1)

variable {K L : ℕ} {a b c : Subshell} {m : ℤ}

@[simp, grind =] theorem mem_subshells : a ∈ subshells K ↔ a.1 ≤ K ∧ a.2 ≤ K := by
  simp [subshells]

theorem sum_subshells (K : ℕ) (f : Subshell → ℝ) :
    ∑ a ∈ subshells K, f a = ∑ l ∈ range (K + 1), ∑ n ∈ range (K + 1), f (n, l) :=
  sum_product_right ..

/-! ### Functions of one vector -/

/-- A linear combination of orbitals. -/
def wave (K : ℕ) (α : Subshell → ℤ → ℝ) (x : Space) : ℝ :=
  ∑ a ∈ subshells K, ∑ m ∈ helicities a.2, α a m * orbital a.1 a.2 m x

theorem decays_wave (K : ℕ) (α : Subshell → ℤ → ℝ) : Decays (wave K α) :=
  .sum _ fun _ _ => .sum _ fun _ _ => (decays_orbital ..).const_mul _

theorem integral_sum_sum {V ι κ : Type*} [MeasurableSpace V] {μ : Measure V} (s : Finset ι)
    (t : ι → Finset κ) {f : ι → κ → V → ℝ} (h : ∀ i k, Integrable (f i k) μ) :
    ∫ x, ∑ i ∈ s, ∑ k ∈ t i, f i k x ∂μ = ∑ i ∈ s, ∑ k ∈ t i, ∫ x, f i k x ∂μ := by
  simp only [sum_sigma']
  --> ⊢ ∫ (x : V), ∑ x_1 ∈ s.sigma t, f x_1.fst x_1.snd x ∂μ = ∑ x ∈ s.sigma t, ∫ (x_1 : V), f x.fst x.snd x_1 ∂μ
  exact integral_finsetSum _ fun _ _ => h ..

theorem integral_wave_mul (α : Subshell → ℤ → ℝ) {g : Space → ℝ} (hg : Decays g) :
    ∫ x, wave K α x * g x =
      ∑ a ∈ subshells K, ∑ m ∈ helicities a.2, α a m * ∫ x, g x * orbital a.1 a.2 m x := by
  simp only [wave, sum_mul, mul_assoc, mul_comm (orbital ..), ← integral_const_mul]
  --> ⊢ ∫ (x : Space), ∑ x_1 ∈ subshells K, ∑ x_2 ∈ helicities x_1.2, α x_1 x_2 * (g x * orbital x_1.1 x_1.2 x_2 x) = ∑ x ∈ subshells K, ∑ x_1 ∈ helicities x.2, ∫ (a : Space), α x x_1 * (g a * orbital x.1 x.2 x_1 a)
  exact integral_sum_sum _ _ fun _ _ => ((hg.mul (decays_orbital ..)).const_mul _).integrable

/-- Orthonormality recovers the coefficients. -/
theorem integral_wave_mul_orbital (α : Subshell → ℤ → ℝ) (ha : a ∈ subshells K)
    (hm : m ∈ helicities a.2) : ∫ x, wave K α x * orbital a.1 a.2 m x = α a m := by
  simp only [integral_wave_mul α (decays_orbital ..), integral_orbital_mul (mem_helicities.1 hm)]
  --> ⊢ (∑ x ∈ subshells K, ∑ x_1 ∈ helicities x.2, α x x_1 * if a.2 = x.2 ∧ m = x_1 ∧ a.1 = x.1 then 1 else 0) = α a m
  rw [sum_eq_single_of_mem a ha fun b _ hb => sum_eq_zero fun _ _ => by grind]
  --> ⊢ (∑ x ∈ helicities a.2, α a x * if a.2 = a.2 ∧ m = x ∧ a.1 = a.1 then 1 else 0) = α a m
  simp [hm]

theorem integral_wave_mul_wave (α β : Subshell → ℤ → ℝ) :
    ∫ x, wave K α x * wave K β x = ∑ a ∈ subshells K, ∑ m ∈ helicities a.2, α a m * β a m := by
  simp +contextual only [integral_wave_mul α (decays_wave ..), integral_wave_mul_orbital]

/-! ### Kernels of three vectors -/

/-- The subshells can couple to a scalar whose order is at most `K`. -/
abbrev Fits (K : ℕ) (a b c : Subshell) : Prop :=
  IsTriad a.2 b.2 c.2 ∧ 2 * (a.1 + b.1 + c.1) + (a.2 + b.2 + c.2) ≤ 2 * K

/-- The basis of the invariant kernels. -/
def basis (a b c : Subshell) (x : Triple) : ℝ :=
  profile a.1 a.2 (‖x.1‖ ^ 2) * profile b.1 b.2 (‖x.2.1‖ ^ 2) * profile c.1 c.2 (‖x.2.2‖ ^ 2) *
    coupled a.2 b.2 c.2 x

theorem coupled_smul (l₀ l₁ l₂ : ℕ) (r s t : ℝ) (x y z : Space) :
    coupled l₀ l₁ l₂ (r • x, s • y, t • z) =
      r ^ l₀ * s ^ l₁ * t ^ l₂ * coupled l₀ l₁ l₂ (x, y, z) := by
  simp only [coupled, harmonic_smul, mul_sum]
  --> ⊢ ∑ x_1 ∈ helicities l₂, ∑ x_2 ∈ helicities l₁, ∑ x_3 ∈ helicities l₀, threeJ l₀ l₁ l₂ x_3 x_2 x_1 * (r ^ l₀ * harmonic l₀ x_3 x * (s ^ l₁ * harmonic l₁ x_2 y) * (t ^ l₂ * harmonic l₂ x_1 z)) = ∑ x_1 ∈ helicities l₂, ∑ x_2 ∈ helicities l₁, ∑ i ∈ helicities l₀, r ^ l₀ * s ^ l₁ * t ^ l₂ * (threeJ l₀ l₁ l₂ i x_2 x_1 * (harmonic l₀ i x * harmonic l₁ x_2 y * harmonic l₂ x_1 z))
  congr! 3
  --> x✝² : ℤ;  a✝² : x✝² ∈ helicities l₂;  x✝¹ : ℤ;  a✝¹ : x✝¹ ∈ helicities l₁;  x✝ : ℤ
  --> a✝ : x✝ ∈ helicities l₀
  --> ⊢ threeJ l₀ l₁ l₂ x✝ x✝¹ x✝² * (r ^ l₀ * harmonic l₀ x✝ x * (s ^ l₁ * harmonic l₁ x✝¹ y) * (t ^ l₂ * harmonic l₂ x✝² z)) = r ^ l₀ * s ^ l₁ * t ^ l₂ * (threeJ l₀ l₁ l₂ x✝ x✝¹ x✝² * (harmonic l₀ x✝ x * harmonic l₁ x✝¹ y * harmonic l₂ x✝² z))
  ring

theorem basis_swap₀₁ (a b c : Subshell) (x y z : Space) :
    basis b a c (y, x, z) = basis a b c (x, y, z) := by
  rw [basis, coupled, sum_congr rfl fun _ _ => sum_comm]
  --> ⊢ profile b.1 b.2 (‖(y, x, z).1‖ ^ 2) * profile a.1 a.2 (‖(y, x, z).2.1‖ ^ 2) * profile c.1 c.2 (‖(y, x, z).2.2‖ ^ 2) * ∑ x_1 ∈ helicities c.2, ∑ y_1 ∈ helicities b.2, ∑ x_2 ∈ helicities a.2, threeJ b.2 a.2 c.2 y_1 x_2 x_1 * (harmonic b.2 y_1 (y, x, z).1 * harmonic a.2 x_2 (y, x, z).2.1 * harmonic c.2 x_1 (y, x, z).2.2) = basis a b c (x, y, z)
  simp only [basis, coupled, threeJ_swap₀₁ a.2 b.2, mul_comm (harmonic b.2 _ y),
    mul_comm (profile b.1 _ _)]

theorem basis_swap₁₂ (a b c : Subshell) (x y z : Space) :
    basis a c b (x, z, y) = basis a b c (x, y, z) := by
  rw [basis, coupled, sum_comm, mul_right_comm (profile ..)]
  --> ⊢ profile a.1 a.2 (‖(x, z, y).1‖ ^ 2) * profile b.1 b.2 (‖(x, z, y).2.2‖ ^ 2) * profile c.1 c.2 (‖(x, z, y).2.1‖ ^ 2) * ∑ y_1 ∈ helicities c.2, ∑ x_1 ∈ helicities b.2, ∑ m₀ ∈ helicities a.2, threeJ a.2 c.2 b.2 m₀ y_1 x_1 * (harmonic a.2 m₀ (x, z, y).1 * harmonic c.2 y_1 (x, z, y).2.1 * harmonic b.2 x_1 (x, z, y).2.2) = basis a b c (x, y, z)
  simp only [basis, coupled, threeJ_swap₁₂ a.2 b.2 c.2, mul_right_comm _ (harmonic c.2 _ z)]

/-- Any radial factors of these degrees give a kernel. -/
theorem Fits.mul_coupled_mem (h : Fits K a b c) (p q r : ℕ → ℝ) :
    (fun x : Triple => polynomial a.1 p (‖x.1‖ ^ 2) * gauss (‖x.1‖ ^ 2) *
        (polynomial b.1 q (‖x.2.1‖ ^ 2) * gauss (‖x.2.1‖ ^ 2)) *
        (polynomial c.1 r (‖x.2.2‖ ^ 2) * gauss (‖x.2.2‖ ^ 2)) * coupled a.2 b.2 c.2 x) ∈
      kernels K := by
  have mem (i : Fin 6) (n : ℕ) (p : ℕ → ℝ) :
      ∑ k ∈ range (n + 1), p k • innerProducts i ^ k ∈ invariants n :=
    sum_mem fun k hk => Submodule.smul_mem _ _
      (invariants_mono (by simpa using hk) (SetLike.pow_mem_graded k (innerProducts_mem i)))
  refine ⟨_, invariants_mono (by omega) (SetLike.mul_mem_graded
    (SetLike.mul_mem_graded (SetLike.mul_mem_graded (mem 0 a.1 p) (mem 1 b.1 q)) (mem 2 c.1 r))
    (coupled_mem a.2 b.2 c.2)), funext fun x => ?_⟩
  --> x : Triple
  --> ⊢ (LinearMap.mulRight ℝ envelope) ((((∑ k ∈ range (a.1 + 1), p k • innerProducts 0 ^ k) * ∑ k ∈ range (b.1 + 1), q k • innerProducts 1 ^ k) * ∑ k ∈ range (c.1 + 1), r k • innerProducts 2 ^ k) * coupled a.2 b.2 c.2) x = …
  simp [polynomial, innerProducts, envelope]
  ring

theorem Fits.basis_mem (h : Fits K a b c) : basis a b c ∈ kernels K := h.mul_coupled_mem _ _ _

/-- An array of coefficients. -/
abbrev Coeffs := Subshell → Subshell → Subshell → ℝ

/-- The kernel with the coefficients `C`. -/
def synthesis (K : ℕ) (C : Coeffs) (x : Triple) : ℝ :=
  ∑ c ∈ subshells K, ∑ b ∈ subshells K, ∑ a ∈ subshells K, C a b c * basis a b c x

/-- `f` is a kernel of order at most `K`, with the coefficients `C`. -/
structure Expands (K : ℕ) (f : Triple → ℝ) (C : Coeffs) : Prop where
  eq_zero {a b c : Subshell} : ¬Fits K a b c → C a b c = 0
  eq x : f x = synthesis K C x

/-- Replaces each radial function `(n, l)` of the first vector by the number `w n l`, and sums over
`n`. Usually that number is its value at a given length. -/
def withRadials (K : ℕ) (w : ℕ → ℕ → ℝ) (C : Coeffs) (l : ℕ) (b c : Subshell) : ℝ :=
  ∑ n ∈ range (K + 1), w n l * C (n, l) b c

theorem sum_sum_mul_sum {ι κ : Type*} (s s' : Finset ι) (t : Finset κ) (α β : ι → ℝ)
    (u v : ι → κ → ℝ) :
    ∑ k ∈ t, (∑ i ∈ s, α i * u i k) * ∑ j ∈ s', β j * v j k =
      ∑ i ∈ s, ∑ j ∈ s', α i * β j * ∑ k ∈ t, u i k * v j k := by
  simp only [sum_mul_sum]
  --> ⊢ ∑ x ∈ t, ∑ i ∈ s, ∑ j ∈ s', α i * u i x * (β j * v j x) = …
  simp only [sum_comm (s := t), mul_sum, mul_mul_mul_comm (α _) (u _ _)]

namespace Expands

variable {f g : Triple → ℝ} {C D : Coeffs}

/-! ### Operations on expansions -/

theorem sum {ι : Type*} (s : Finset ι) {f : ι → Triple → ℝ} {C : ι → Coeffs}
    (h : ∀ i ∈ s, Expands K (f i) (C i)) :
    Expands K (fun x => ∑ i ∈ s, f i x) fun a b c => ∑ i ∈ s, C i a b c :=
  ⟨fun hn => sum_eq_zero fun i hi => (h i hi).eq_zero hn, fun x => by
    --> ⊢ ∑ i ∈ s, f i x = synthesis K (fun a b c => ∑ i ∈ s, C i a b c) x
    simp only [sum_congr rfl fun i hi => (h i hi).eq x, synthesis, sum_comm (s := s), sum_mul]⟩

variable (h : Expands K f C)
include h

theorem congr (hf : ∀ x, g x = f x) (hC : ∀ a b c, D a b c = C a b c) : Expands K g D :=
  funext hf ▸ funext₃ hC ▸ h

/-- A finite expansion is an invariant polynomial times the Gaussian. -/
theorem mem : f ∈ kernels K := by
  rw [show f = ∑ c ∈ subshells K, ∑ b ∈ subshells K, ∑ a ∈ subshells K, C a b c • basis a b c from
    funext fun x => by simp [h.eq, synthesis]]
  --> ⊢ ∑ c ∈ subshells K, ∑ b ∈ subshells K, ∑ a ∈ subshells K, C a b c • basis a b c ∈ kernels K
  refine sum_mem fun c _ => sum_mem fun b _ => sum_mem fun a _ => ?_
  --> c : Subshell;  x✝² : c ∈ subshells K;  b : Subshell;  x✝¹ : b ∈ subshells K;  a : Subshell
  --> x✝ : a ∈ subshells K
  by_cases hfit : Fits K a b c
  --> hfit : Fits K a b c
  · exact Submodule.smul_mem _ _ hfit.basis_mem
  --> hfit : ¬Fits K a b c
  · simp [h.eq_zero hfit]

theorem decays : Decays f := decays_of_mem_kernels h.mem

theorem add (h' : Expands K g D) : Expands K (fun x => f x + g x) fun a b c => C a b c + D a b c :=
  ⟨fun hn => by simp [h.eq_zero hn, h'.eq_zero hn],
    fun x => by simp only [h.eq, h'.eq, synthesis, add_mul, sum_add_distrib]⟩

theorem const_mul (r : ℝ) : Expands K (fun x => r * f x) fun a b c => r * C a b c :=
  ⟨fun hn => by simp [h.eq_zero hn], fun x => by simp only [h.eq, synthesis, mul_sum, mul_assoc]⟩

theorem sub (h' : Expands K g D) :
    Expands K (fun x => f x - g x) fun a b c => C a b c - D a b c := by
  simpa [sub_eq_add_neg] using h.add (h'.const_mul (-1))

theorem mono (hL : K ≤ L) : Expands L f C := by
  refine ⟨fun _ => h.eq_zero (by omega), fun x => ?_⟩
  --> x : Triple  ⊢ f x = synthesis L C x
  simp only [h.eq, synthesis, ← sum_product']
  --> ⊢ ∑ x_1 ∈ subshells K ×ˢ subshells K ×ˢ subshells K, C x_1.2.2 x_1.2.1 x_1.1 * basis x_1.2.2 x_1.2.1 x_1.1 x = ∑ x_1 ∈ subshells L ×ˢ subshells L ×ˢ subshells L, C x_1.2.2 x_1.2.1 x_1.1 * basis x_1.2.2 x_1.2.1 x_1.1 x
  refine sum_subset (fun _ => by simp; omega) fun _ _ hout => ?_
  --> x✝¹ : Subshell × Subshell × Subshell;  x✝ : x✝¹ ∈ subshells L ×ˢ subshells L ×ˢ subshells L
  --> hout : x✝¹ ∉ subshells K ×ˢ subshells K ×ˢ subshells K
  --> ⊢ C x✝¹.2.2 x✝¹.2.1 x✝¹.1 * basis x✝¹.2.2 x✝¹.2.1 x✝¹.1 x = 0
  rw [h.eq_zero (by simp at hout; omega), zero_mul]

theorem swap₀₁ : Expands K (fun x => f (x.2.1, x.1, x.2.2)) fun a b c => C b a c :=
  ⟨fun _ => h.eq_zero (by omega), fun x => (h.eq _).trans <| sum_congr rfl fun _ _ =>
    sum_comm.trans (by simp only [basis_swap₀₁ _ _ _ x.1 x.2.1])⟩

theorem swap₁₂ : Expands K (fun x => f (x.1, x.2.2, x.2.1)) fun a b c => C a c b :=
  ⟨fun _ => h.eq_zero (by omega), fun x =>
    (h.eq _).trans <| sum_comm.trans (by simp only [basis_swap₁₂ _ _ _ x.1 x.2.1 x.2.2, synthesis])⟩

theorem swap₀₂ : Expands K (fun x => f (x.2.2, x.2.1, x.1)) fun a b c => C c b a :=
  h.swap₀₁.swap₁₂.swap₀₁

/-- The parity of a vector is that of its angular momentum. -/
theorem reflect : Expands K (fun x => f (-x.1, x.2)) fun a b c => (-1) ^ a.2 * C a b c := by
  refine ⟨fun hn => by simp [h.eq_zero hn], fun ⟨x, y, z⟩ => ?_⟩
  --> x✝ : Triple;  x y z : Space
  --> ⊢ f (-(x, y, z).1, (x, y, z).2) = synthesis K (fun a b c => (-1) ^ a.2 * C a b c) (x, y, z)
  have := fun l₀ l₁ l₂ => coupled_smul l₀ l₁ l₂ (-1) 1 1 x y z
  --> this : ∀ (l₀ l₁ l₂ : ℕ), coupled l₀ l₁ l₂ (-1 • x, 1 • y, 1 • z) = (-1) ^ l₀ * 1 ^ l₁ * 1 ^ l₂ * coupled l₀ l₁ l₂ (x, y, z)
  simp only [neg_smul, one_smul] at this
  --> this : ∀ (l₀ l₁ l₂ : ℕ), coupled l₀ l₁ l₂ (-x, y, z) = (-1) ^ l₀ * 1 ^ l₁ * 1 ^ l₂ * coupled l₀ l₁ l₂ (x, y, z)
  simp only [h.eq, synthesis, basis, this, norm_neg]
  congr! 3
  --> x✝² : Subshell;  a✝² : x✝² ∈ subshells K;  x✝¹ : Subshell;  a✝¹ : x✝¹ ∈ subshells K;  x✝ : Subshell
  --> a✝ : x✝ ∈ subshells K
  --> ⊢ C x✝ x✝¹ x✝² * (profile x✝.1 x✝.2 (‖x‖ ^ 2) * profile x✝¹.1 x✝¹.2 (‖y‖ ^ 2) * profile x✝².1 x✝².2 (‖z‖ ^ 2) * ((-1) ^ x✝.2 * 1 ^ x✝¹.2 * 1 ^ x✝².2 * coupled x✝.2 x✝¹.2 x✝².2 (x, y, z))) = (-1) ^ x✝.2 * C x✝ x✝¹ x✝² * (profile x✝.1 x✝.2 (‖x‖ ^ 2) * profile x✝¹.1 x✝¹.2 (‖y‖ ^ 2) * profile x✝².1 x✝².2 (‖z‖ ^ 2) * coupled x✝.2 x✝¹.2 x✝².2 (x, y, z))
  ring

/-- Rescaling the first vector by `r`, and multiplying by a function `d` of its squared length, acts
only on the first radial index. Its matrices `A l` raise the order by at most `L`. -/
theorem radial_mul {A : ℕ → ℕ → ℕ → ℝ} {d : ℝ → ℝ} {r : ℝ}
    (hzero : ∀ l n k, k + L < n → A l n k = 0)
    (hA : ∀ l k s, d s * (r ^ l * profile k l (r ^ 2 * s)) =
      ∑ n ∈ range (k + L + 1), A l n k * profile n l s) :
    Expands (K + L) (fun x => d (‖x.1‖ ^ 2) * f (r • x.1, x.2))
      fun a => withRadials K (fun k l => A l a.1 k) C a.2 := by
  refine ⟨fun {a b c} hn => sum_eq_zero fun k _ => ?_, fun ⟨x, y, z⟩ => ?_⟩
  --> a b c : Subshell;  hn : ¬Fits (K + L) a b c;  k : ℕ;  x✝ : k ∈ range (K + 1)
  --> ⊢ (fun k l => A l a.1 k) k a.2 * C (k, a.2) b c = 0
  · obtain hk | hk := lt_or_ge (k + L) a.1
    --> hk : k + L < a.1
    · exact mul_eq_zero_of_left (hzero _ _ _ hk) _
    --> hk : a.1 ≤ k + L
    · exact mul_eq_zero_of_right _ (h.eq_zero (by omega))
  --> x✝ : Triple;  x y z : Space
  --> ⊢ d (‖(x, y, z).1‖ ^ 2) * f (r • (x, y, z).1, (x, y, z).2) = synthesis (K + L) (fun a => …) (x, y, z)
  simp only [(h.mono (K.le_add_right L)).eq, synthesis, mul_sum]
  --> ⊢ ∑ x_1 ∈ subshells (K + L), ∑ x_2 ∈ subshells (K + L), ∑ i ∈ subshells (K + L), d (‖x‖ ^ 2) * (C i x_2 x_1 * basis i x_2 x_1 (r • x, y, z)) = ∑ x_1 ∈ subshells (K + L), ∑ x_2 ∈ subshells (K + L), ∑ x_3 ∈ subshells (K + L), withRadials K (fun k l => A l x_3.1 k) C x_3.2 x_2 x_1 * basis x_3 x_2 x_1 (x, y, z)
  congr! 2 with c - b -
  --> c b : Subshell
  --> ⊢ ∑ i ∈ subshells (K + L), d (‖x‖ ^ 2) * (C i b c * basis i b c (r • x, y, z)) = ∑ x_1 ∈ subshells (K + L), withRadials K (fun k l => A l x_1.1 k) C x_1.2 b c * basis x_1 b c (x, y, z)
  simp only [sum_subshells, withRadials, sum_mul]
  --> ⊢ ∑ l ∈ range (K + L + 1), ∑ n ∈ range (K + L + 1), d (‖x‖ ^ 2) * (C (n, l) b c * basis (n, l) b c (r • x, y, z)) = ∑ x_1 ∈ range (K + L + 1), ∑ x_2 ∈ range (K + L + 1), ∑ x_3 ∈ range (K + 1), A x_1 x_2 x_3 * C (x_3, x_1) b c * basis (x_2, x_1) b c (x, y, z)
  refine sum_congr rfl fun l _ =>
    .symm <| sum_comm.trans <| sum_subset_zero_on_sdiff (by simp) (fun k hk => ?_) fun k hk => ?_
  --> l : ℕ;  x✝ : l ∈ range (K + L + 1);  k : ℕ;  hk : k ∈ range (K + L + 1) \ range (K + 1)
  --> ⊢ d (‖x‖ ^ 2) * (C (k, l) b c * basis (k, l) b c (r • x, y, z)) = 0
  · rw [h.eq_zero (by simp at hk; omega), zero_mul, mul_zero]
  --> l : ℕ;  x✝ : l ∈ range (K + L + 1);  k : ℕ;  hk : k ∈ range (K + 1)
  --> ⊢ ∑ x_1 ∈ range (K + L + 1), A l x_1 k * C (k, l) b c * basis (x_1, l) b c (x, y, z) = d (‖x‖ ^ 2) * (C (k, l) b c * basis (k, l) b c (r • x, y, z))
  have scale := coupled_smul l b.2 c.2 r 1 1 x y z
  --> scale : coupled l b.2 c.2 (r • x, 1 • y, 1 • z) = r ^ l * 1 ^ b.2 * 1 ^ c.2 * coupled l b.2 c.2 (x, y, z)
  simp only [one_smul] at scale
  --> scale : coupled l b.2 c.2 (r • x, y, z) = r ^ l * 1 ^ b.2 * 1 ^ c.2 * coupled l b.2 c.2 (x, y, z)
  trans (∑ n ∈ range (k + L + 1), A l n k * profile n l (‖x‖ ^ 2)) *
    (C (k, l) b c *
      profile b.1 b.2 (‖y‖ ^ 2) * profile c.1 c.2 (‖z‖ ^ 2) * coupled l b.2 c.2 (x, y, z))
  --> ⊢ … = (∑ n ∈ range (k + L + 1), A l n k * profile n l (‖x‖ ^ 2)) * (C (k, l) b c * profile b.1 b.2 (‖y‖ ^ 2) * profile c.1 c.2 (‖z‖ ^ 2) * coupled l b.2 c.2 (x, y, z))
  · rw [sum_mul]
    --> ⊢ … = ∑ i ∈ range (k + L + 1), A l i k * profile i l (‖x‖ ^ 2) * …
    refine (sum_subset_zero_on_sdiff (by simpa using hk) (fun n hn => ?_) fun n _ => ?_).symm
    --> n : ℕ;  hn : n ∈ range (K + L + 1) \ range (k + L + 1)
    --> ⊢ A l n k * C (k, l) b c * basis (n, l) b c (x, y, z) = 0
    · simp [hzero l n k (by simp at hn; /-> hn : n ≤ K + L ∧ k + L < n  ⊢ k + L < n -/ omega)]
    --> n : ℕ;  x✝ : n ∈ range (k + L + 1)
    --> ⊢ A l n k * profile n l (‖x‖ ^ 2) * … = A l n k * C (k, l) b c * basis (n, l) b c (x, y, z)
    · rw [basis]
      --> ⊢ … = A l n k * C (k, l) b c * (profile (n, l).1 (n, l).2 (‖(x, y, z).1‖ ^ 2) * profile b.1 b.2 (‖(x, y, z).2.1‖ ^ 2) * profile c.1 c.2 (‖(x, y, z).2.2‖ ^ 2) * coupled (n, l).2 b.2 c.2 (x, y, z))
      ring
  --> ⊢ (∑ n ∈ range (k + L + 1), A l n k * profile n l (‖x‖ ^ 2)) * (C (k, l) b c * profile b.1 b.2 (‖y‖ ^ 2) * profile c.1 c.2 (‖z‖ ^ 2) * coupled l b.2 c.2 (x, y, z)) = …
  · simp only [← hA, basis, scale, norm_smul, mul_pow, Real.norm_eq_abs, sq_abs]
    --> ⊢ d (‖x‖ ^ 2) * (r ^ l * profile k l (r ^ 2 * ‖x‖ ^ 2)) * … = d (‖x‖ ^ 2) * (C (k, l) b c * (profile k l (r ^ 2 * ‖x‖ ^ 2) * profile b.1 b.2 (‖y‖ ^ 2) * profile c.1 c.2 (‖z‖ ^ 2) * (r ^ l * 1 ^ b.2 * 1 ^ c.2 * coupled l b.2 c.2 (x, y, z))))
    ring

/-- **The theorem of Wigner and Eckart**: the expansion in products of orbitals. -/
theorem eq_wave (x y z : Space) :
    f (x, y, z) = wave K (fun c m₂ =>
      wave K (fun b m₁ => wave K (fun a m₀ => C a b c * threeJ a.2 b.2 c.2 m₀ m₁ m₂) x) y) z := by
  simp only [h.eq, synthesis, basis, coupled, wave, orbital, mul_sum, sum_mul,
    sum_comm (s := helicities _) (t := subshells K)]
  congr! 6
  --> x✝⁵ : Subshell;  a✝⁵ : x✝⁵ ∈ subshells K;  x✝⁴ : Subshell;  a✝⁴ : x✝⁴ ∈ subshells K;  x✝³ : Subshell
  --> a✝³ : x✝³ ∈ subshells K;  x✝² : ℤ;  a✝² : x✝² ∈ helicities x✝⁵.2;  x✝¹ : ℤ
  --> a✝¹ : x✝¹ ∈ helicities x✝⁴.2;  x✝ : ℤ;  a✝ : x✝ ∈ helicities x✝³.2  ⊢ (long)
  ring

theorem withRadials_eq_zero (w : ℕ → ℕ → ℝ) {l : ℕ} (hl : ¬Fits K (0, l) b c) :
    withRadials K w C l b c = 0 :=
  sum_eq_zero fun n _ => mul_eq_zero_of_right _ (h.eq_zero (by omega))

/-- **Parseval's identity** in two of the three vectors. -/
theorem integral₂_mul (h' : Expands K g D) (x : Space) :
    ∫ y, ∫ z, f (x, y, z) * g (x, y, z) =
      ∑ c ∈ subshells K, ∑ b ∈ subshells K, ∑ l ∈ range (K + 1),
        withRadials K (radial · · ‖x‖) C l b c * withRadials K (radial · · ‖x‖) D l b c := by
  -- The orbitals of `y` and `z` are orthonormal.
  simp only [h.eq_wave, h'.eq_wave, integral_wave_mul_wave]
  --> ⊢ ∫ (y : Space), ∑ a ∈ subshells K, ∑ m ∈ helicities a.2, wave K (fun b m₁ => wave K (fun a_1 m₀ => C a_1 b a * threeJ a_1.2 b.2 a.2 m₀ m₁ m) x) y * wave K (fun b m₁ => wave K (fun a_1 m₀ => D a_1 b a * threeJ a_1.2 b.2 a.2 m₀ m₁ m) x) y = …
  rw [integral_sum_sum _ _ fun _ _ => ((decays_wave ..).mul (decays_wave ..)).integrable]
  --> ⊢ ∑ i ∈ subshells K, ∑ k ∈ helicities i.2, ∫ (x_1 : Space), wave K (fun b m₁ => wave K (fun a m₀ => C a b i * threeJ a.2 b.2 i.2 m₀ m₁ k) x) x_1 * wave K (fun b m₁ => wave K (fun a m₀ => D a b i * threeJ a.2 b.2 i.2 m₀ m₁ k) x) x_1 ∂volume = …
  simp only [integral_wave_mul_wave, sum_comm (s := helicities _) (t := subshells K)]
  --> ⊢ ∑ x_1 ∈ subshells K, ∑ y ∈ subshells K, ∑ x_2 ∈ helicities x_1.2, ∑ m ∈ helicities y.2, wave K (fun a m₀ => C a y x_1 * threeJ a.2 y.2 x_1.2 m₀ m x_2) x * wave K (fun a m₀ => D a y x_1 * threeJ a.2 y.2 x_1.2 m₀ m x_2) x = …
  congr! 2 with c - b -
  --> c b : Subshell
  --> ⊢ ∑ x_1 ∈ helicities c.2, ∑ m ∈ helicities b.2, wave K (fun a m₀ => C a b c * threeJ a.2 b.2 c.2 m₀ m x_1) x * wave K (fun a m₀ => D a b c * threeJ a.2 b.2 c.2 m₀ m x_1) x = …
  have split (C : Coeffs) (m₁ m₂ : ℤ) : wave K (fun a m => C a b c * threeJ a.2 b.2 c.2 m m₁ m₂) x =
      ∑ l ∈ range (K + 1), withRadials K (profile · · (‖x‖ ^ 2)) C l b c *
        ∑ m ∈ helicities l, harmonic l m x * threeJ l b.2 c.2 m m₁ m₂ := by
    simp only [wave, sum_subshells, withRadials, sum_mul_sum, orbital]
    --> ⊢ ∑ x_1 ∈ range (K + 1), ∑ x_2 ∈ range (K + 1), ∑ x_3 ∈ helicities x_1, C (x_2, x_1) b c * threeJ x_1 b.2 c.2 x_3 m₁ m₂ * (profile x_2 x_1 (‖x‖ ^ 2) * harmonic x_1 x_3 x) = ∑ x_1 ∈ range (K + 1), ∑ i ∈ range (K + 1), ∑ j ∈ helicities x_1, profile i x_1 (‖x‖ ^ 2) * C (i, x_1) b c * (harmonic x_1 j x * threeJ x_1 b.2 c.2 j m₁ m₂)
    congr! 3
    --> a✝² : x✝² ∈ range (K + 1);  a✝¹ : x✝¹ ∈ range (K + 1);  a✝ : x✝ ∈ helicities x✝²
    --> ⊢ C (x✝¹, x✝²) b c * threeJ x✝² b.2 c.2 x✝ m₁ m₂ * (profile x✝¹ x✝² (‖x‖ ^ 2) * harmonic x✝² x✝ x) = profile x✝¹ x✝² (‖x‖ ^ 2) * C (x✝¹, x✝²) b c * (harmonic x✝² x✝ x * threeJ x✝² b.2 c.2 x✝ m₁ m₂)
    ring
  rw [← sum_product_right']
  --> ⊢ ∑ x_1 ∈ helicities b.2 ×ˢ helicities c.2, wave K (fun a m₀ => C a b c * threeJ a.2 b.2 c.2 m₀ x_1.1 x_1.2) x * wave K (fun a m₀ => D a b c * threeJ a.2 b.2 c.2 m₀ x_1.1 x_1.2) x = …
  simp only [split, sum_sum_mul_sum]
  --> ⊢ ∑ x_1 ∈ range (K + 1), ∑ x_2 ∈ range (K + 1), withRadials K (fun x1 x2 => profile x1 x2 (‖x‖ ^ 2)) C x_1 b c * withRadials K (fun x1 x2 => profile x1 x2 (‖x‖ ^ 2)) D x_2 b c * ∑ i ∈ helicities x_1, ∑ j ∈ helicities x_2, harmonic x_1 i x * harmonic x_2 j x * ∑ k ∈ helicities b.2 ×ˢ helicities c.2, threeJ x_1 b.2 c.2 i k.1 k.2 * threeJ x_2 b.2 c.2 j k.1 k.2 = …
  refine sum_congr rfl fun l hl => ?_
  --> l : ℕ;  hl : l ∈ range (K + 1)
  --> ⊢ ∑ x_1 ∈ range (K + 1), withRadials K … C l b c * withRadials K … D x_1 b c * ∑ i ∈ helicities l, ∑ j ∈ helicities x_1, harmonic l i x * harmonic x_1 j x * ∑ k ∈ helicities b.2 ×ˢ helicities c.2, threeJ l b.2 c.2 i k.1 k.2 * threeJ x_1 b.2 c.2 j k.1 k.2 = …
  by_cases triad : IsTriad l b.2 c.2
  -- The sums over their helicities give Schur's relation, and the last one gives Unsöld's theorem.
  --> triad : IsTriad l b.2 c.2
  · have schur (m) (hm : m ∈ helicities l) := triad.sum_threeJ_mul (mem_helicities.1 hm)
    --> schur : ∀ m ∈ helicities l, ∀ (l' : ℕ) (m' : ℤ), ∑ m₁ ∈ helicities b.2, ∑ m₂ ∈ helicities c.2, threeJ l b.2 c.2 m m₁ m₂ * threeJ l' b.2 c.2 m' m₁ m₂ = if l = l' ∧ m = m' then (2 * ↑l + 1)⁻¹ else 0
    simp +contextual only [sum_product, schur]
    --> ⊢ (∑ x_1 ∈ range (K + 1), … * ∑ x_2 ∈ helicities l, ∑ x_3 ∈ helicities x_1, harmonic l x_2 x * harmonic x_1 x_3 x * if l = x_1 ∧ x_2 = x_3 then (2 * ↑x_1 + 1)⁻¹ else 0) = …
    rw [sum_eq_single_of_mem l hl fun l' _ hl' => by simp [hl'.symm]]
    --> ⊢ (… * withRadials K … D l b c * ∑ x_1 ∈ helicities l, ∑ x_2 ∈ helicities l, harmonic l x_1 x * harmonic l x_2 x * if l = l ∧ x_1 = x_2 then (2 * ↑l + 1)⁻¹ else 0) = …
    simp [-mem_helicities, ← sum_mul, ← zonal.eq_1, zonal_self, withRadials, radial,
      mul_assoc (_ ^ l), ← mul_sum]
    --> ⊢ ((∑ x_1 ∈ range (K + 1), profile x_1 l (‖x‖ ^ 2) * C (x_1, l) b c) * ∑ x_1 ∈ range (K + 1), profile x_1 l (‖x‖ ^ 2) * D (x_1, l) b c) * ((2 * ↑l + 1) * (‖x‖ ^ 2) ^ l * (2 * ↑l + 1)⁻¹) = ‖x‖ ^ l * ((∑ i ∈ range (K + 1), profile i l (‖x‖ ^ 2) * C (i, l) b c) * (‖x‖ ^ l * ∑ i ∈ range (K + 1), profile i l (‖x‖ ^ 2) * D (i, l) b c))
    field
  --> triad : ¬IsTriad l b.2 c.2
  · simp [h.withRadials_eq_zero _ (not_and_of_not_left _ triad)]

/-- **Parseval's identity.** -/
theorem integral_mul (h' : Expands K g D) :
    ∫ x, ∫ y, ∫ z, f (x, y, z) * g (x, y, z) =
      ∑ c ∈ subshells K, ∑ b ∈ subshells K, ∑ a ∈ subshells K, C a b c * D a b c := by
  have integrable (n n' l : ℕ) : Integrable fun x : Space => radial n l ‖x‖ * radial n' l ‖x‖ :=
    (((decays_profile n l).mul (decays_profile n' l)).temperate_mul
      (g := fun x => (‖x‖ ^ 2) ^ l)).integrable.congr (.of_forall fun x => by unfold radial; /-> n n' l : ℕ;  x : Space  ⊢ (fun x => (‖x‖ ^ 2) ^ l * (profile n l (‖x‖ ^ 2) * profile n' l (‖x‖ ^ 2))) x = (fun x => ‖x‖ ^ l * profile n l (‖x‖ ^ 2) * (‖x‖ ^ l * profile n' l (‖x‖ ^ 2))) x -/ ring)
  simp only [h.integral₂_mul h', withRadials, sum_mul_sum, mul_mul_mul_comm _ (C ..)]
  --> ⊢ ∫ (x : Space), ∑ x_1 ∈ subshells K, ∑ x_2 ∈ subshells K, ∑ x_3 ∈ range (K + 1), ∑ x_4 ∈ range (K + 1), ∑ x_5 ∈ range (K + 1), radial x_4 x_3 ‖x‖ * radial x_5 x_3 ‖x‖ * (C (x_4, x_3) x_2 x_1 * D (x_5, x_3) x_2 x_1) = …
  simp (disch := intros; fun_prop) only [integral_finsetSum, integral_mul_const,
    integral_radial_mul]
  --> ⊢ ∑ x ∈ subshells K, ∑ x_1 ∈ subshells K, ∑ x_2 ∈ range (K + 1), ∑ x_3 ∈ range (K + 1), ∑ x_4 ∈ range (K + 1), (if x_3 = x_4 then 1 else 0) * (C (x_3, x_2) x_1 x * D (x_4, x_2) x_1 x) = …
  simp [sum_subshells, -mem_range]

theorem unique (h' : Expands K f D) : C = D := by
  ext a b c
  --> a b c : Subshell  ⊢ C a b c = D a b c
  by_cases hfit : Fits K a b c
  --> hfit : Fits K a b c
  · have := ((h.sub h').integral_mul (h.sub h')).symm
    --> this : ∑ c ∈ subshells K, ∑ b ∈ subshells K, ∑ a ∈ subshells K, (C a b c - D a b c) * (C a b c - D a b c) = ∫ (x : Space) (y : Space) (z : Space), (f (x, y, z) - f (x, y, z)) * (f (x, y, z) - f (x, y, z))
    simp only [sub_self, mul_zero, integral_zero, ← sum_product', sum_mul_self_eq_zero_iff] at this
    --> this : ∀ i ∈ subshells K ×ˢ subshells K ×ˢ subshells K, C i.2.2 i.2.1 i.1 - D i.2.2 i.2.1 i.1 = 0
    exact sub_eq_zero.1 (this (c, b, a) (by simp; /-> ⊢ (c.1 ≤ K ∧ c.2 ≤ K) ∧ (b.1 ≤ K ∧ b.2 ≤ K) ∧ a.1 ≤ K ∧ a.2 ≤ K -/ omega))
  --> hfit : ¬Fits K a b c
  · rw [h.eq_zero hfit, h'.eq_zero hfit]

end Expands

/-- **Completeness**, by counting dimensions. -/
theorem exists_expands {f : Triple → ℝ} (hf : f ∈ kernels K) : ∃ C, Expands K f C := by
  let labels := {p ∈ subshells K ×ˢ subshells K ×ˢ subshells K | Fits K p.2.2 p.2.1 p.1}
  let state (p : Subshell × Subshell × Subshell) := basis p.2.2 p.2.1 p.1
  have expands (C : _ → ℝ) : Expands K (∑ p ∈ labels, C p • state p)
      fun a b c => if Fits K a b c then C (c, b, a) else 0 :=
    ⟨fun h => ite_eq_right h, fun x => by
      --> C : Subshell × Subshell × Subshell → ℝ;  x : Triple
      --> ⊢ (∑ p ∈ labels, C p • state p) x = synthesis K (fun a b c => if Fits K a b c then C (c, b, a) else 0) x
      rw [Finset.sum_apply, sum_filter]
      --> ⊢ (∑ a ∈ subshells K ×ˢ subshells K ×ˢ subshells K, if Fits K a.2.2 a.2.1 a.1 then (C a • state a) x else 0) = …
      simp only [synthesis, sum_product, ite_mul, zero_mul, Pi.smul_apply, smul_eq_mul, state]⟩
  -- The basis functions are independent, because expansions are unique.
  have independent : LinearIndepOn ℝ state labels := linearIndepOn_finset_iff.2 fun C hC p hp => by
    --> C : Subshell × Subshell × Subshell → ℝ;  hC : ∑ i ∈ labels, C i • state i = 0
    --> p : Subshell × Subshell × Subshell;  hp : p ∈ labels  ⊢ C p = 0
    have := (expands C).unique (D := 0) ⟨fun _ => rfl, by rw [hC]; /-> ⊢ ∀ (x : Triple), 0 x = synthesis K 0 x -/ simp [synthesis]⟩
    --> this : (fun a b c => if Fits K a b c then C (c, b, a) else 0) = 0
    exact (ite_eq_left (mem_filter.1 hp).2).symm.trans congr($this p.2.2 p.2.1 p.1)
  -- Their labels also number the monomials in the six inner products, which span the kernels.
  let monomial (p : labels) :=
    have ⟨c, b, a⟩ := p.1
    gramPower ![a.1, b.1, c.1, (b.2 + c.2 - a.2) / 2, (a.2 + c.2 - b.2) / 2,
      (a.2 + b.2 - c.2) / 2] * envelope
  have spans : kernels K ≤ .span ℝ (.range monomial) := by
    rw [kernels_eq_span]
    --> ⊢ Submodule.span ℝ ((fun x => gramPower x * envelope) '' {e | ∑ i, e i ≤ K}) ≤ …
    refine Submodule.span_mono (Set.forall_mem_image.2 fun e he =>
      ⟨⟨((e 2, e 3 + e 4), (e 1, e 3 + e 5), e 0, e 4 + e 5), ?_⟩, ?_⟩)
    --> e : Fin 6 → ℕ;  he : e ∈ {e | ∑ i, e i ≤ K}
    --> ⊢ ((e 2, e 3 + e 4), (e 1, e 3 + e 5), e 0, e 4 + e 5) ∈ labels
    · simp [labels, Fin.sum_univ_six] at he ⊢
      --> he : e 0 + e 1 + e 2 + e 3 + e 4 + e 5 ≤ K
      --> ⊢ ((e 2 ≤ K ∧ e 3 + e 4 ≤ K) ∧ (e 1 ≤ K ∧ e 3 + e 5 ≤ K) ∧ e 0 ≤ K ∧ e 4 + e 5 ≤ K) ∧ Fits K (e 0, e 4 + e 5) (e 1, e 3 + e 5) (e 2, e 3 + e 4)
      omega
    --> e : Fin 6 → ℕ;  he : e ∈ {e | ∑ i, e i ≤ K}
    --> ⊢ monomial ⟨((e 2, e 3 + e 4), (e 1, e 3 + e 5), e 0, e 4 + e 5), ⋯⟩ = gramPower e * envelope
    · refine congrArg (gramPower · * envelope) (funext fun i => ?_)
      --> i : Fin (Nat.succ 5)
      --> ⊢ ![(e 0, e 4 + e 5).1, (e 1, e 3 + e 5).1, (e 2, e 3 + e 4).1, ((e 1, e 3 + e 5).2 + (e 2, e 3 + e 4).2 - (e 0, e 4 + e 5).2) / 2, ((e 0, e 4 + e 5).2 + (e 2, e 3 + e 4).2 - (e 1, e 3 + e 5).2) / 2, ((e 0, e 4 + e 5).2 + (e 1, e 3 + e 5).2 - (e 2, e 3 + e 4).2) / 2] i = e i
      fin_cases i <;> simp <;> omega
  -- So the two spans have the same dimension.
  have := FiniteDimensional.span_of_finite ℝ (Set.finite_range monomial)
  --> this : FiniteDimensional ℝ ↥(Submodule.span ℝ (Set.range monomial))
  have equal := Submodule.eq_of_le_of_finrank_le
    (Submodule.span_le.2
      (Set.range_subset_iff.2 fun p : labels => spans (mem_filter.1 p.2).2.basis_mem))
    ((finrank_range_le_card monomial).trans (finrank_span_eq_card independent).ge)
  --> equal : Submodule.span ℝ (Set.range fun p => basis (↑p).2.2 (↑p).2.1 (↑p).1) = Submodule.span ℝ (Set.range monomial)
  have : f ∈ Submodule.span ℝ (state '' labels) := by
    rw [Set.image_eq_range]
    --> ⊢ f ∈ Submodule.span ℝ (Set.range fun x => state ↑x)
    exact equal.ge (spans hf)
  obtain ⟨C, rfl⟩ := (Submodule.mem_span_image_finset_iff_exists_fun' ℝ).1 this
  --> C : Subshell × Subshell × Subshell → ℝ;  hf : ∑ i ∈ labels, C i • state i ∈ kernels K
  --> this : ∑ i ∈ labels, C i • state i ∈ Submodule.span ℝ (state '' ↑labels)
  --> ⊢ ∃ C_1, Expands K (∑ i ∈ labels, C i • state i) C_1
  exact ⟨_, expands C⟩

end Jellium.Oscillator

end

end Jellium.Math.Invariants.Basis

section Jellium.Math.Invariants.Axial

/-!
# Kernels with the first vector on the axis

With its first vector along the axis, an invariant kernel is an operator that conserves the helicity
`m`. So it is one matrix between subshells for each `|m|`. The coefficients of Clebsch and Gordan
lead to these matrices (`axial`) and back.

The first vector will be the momentum transfer of a channel. A diagram of that channel is then a
product of these matrices.

## Main statements

* `Expands.apply_polarAxis`: the kernel on the axis, in terms of its matrices `onAxis`.
* `hasMatrix_sum_mul`: contracting two kernels multiplies their matrices.
-/

open Finset MeasureTheory
open scoped Shortcuts

noncomputable section

namespace Jellium.Oscillator

/-- The integral extends to a linear map on all functions. With such a map, we can rearrange sums
first, and prove integrability only at the end. -/
theorem exists_linear_integral (V E : Type*) [MeasureSpace V] [NormedAddCommGroup E]
    [NormedSpace ℝ E] : ∃ I : (V → E) →ₗ[ℝ] E, ∀ f, Integrable f → I f = ∫ x, f x := by
  let S : Submodule ℝ (V → E) :=
    { carrier := {f | Integrable f volume}
      add_mem' := fun hf hg => Integrable.add hf hg
      zero_mem' := integrable_zero ..
      smul_mem' := fun c _ => Integrable.smul c }
  obtain ⟨I, hI⟩ := LinearMap.exists_extend (p := S)
    ⟨⟨fun f => ∫ x, f.1 x, fun f g => integral_add f.2 g.2⟩, fun c f => integral_smul c f.1⟩
  --> I : (V → E) →ₗ[ℝ] E
  --> hI : I ∘ₗ S.subtype = { toFun := fun f => ∫ (x : V), ↑f x, map_add' := ⋯, map_smul' := ⋯ }
  exact ⟨I, fun f hf => congr($hI ⟨f, hf⟩)⟩

/-- Matrices between subshells, one for each helicity or each angular momentum. -/
abbrev Blocks := ℕ → Subshell → Subshell → ℝ

variable {K : ℕ} {b c : Subshell} {X Y : Blocks}

/-- The angular momenta that form a triad with `l₁` and `l₂`, for `i ≤ min l₁ l₂`. -/
def thirdDegree (l₁ l₂ i : ℕ) : ℕ := max l₁ l₂ - min l₁ l₂ + 2 * i

/-- Turns matrices for each angular momentum of the first vector into matrices for each helicity of
the other two. -/
def axial (X : Blocks) : Blocks := fun m b c => ∑ i ∈ range (min b.2 c.2 + 1),
  clebschGordan (thirdDegree b.2 c.2 i) b.2 c.2 m * X (thirdDegree b.2 c.2 i) b c

theorem axial_eq_zero {m : ℕ} (h : b.2 < m ∨ c.2 < m) : axial X m b c = 0 := by
  simp [axial, clebschGordan_eq_zero h]

/-- The inverse of `axial`, by the orthogonality of the coefficients. -/
theorem sum_clebschGordan_mul_axial (X : Blocks) {i : ℕ} (hi : i ≤ min b.2 c.2) :
    ∑ m ∈ range (min b.2 c.2 + 1),
        degeneracy m * clebschGordan (thirdDegree b.2 c.2 i) b.2 c.2 m * axial X m b c =
      X (thirdDegree b.2 c.2 i) b c := by
  have := IsTriad.sum_clebschGordan_mul (l := thirdDegree b.2 c.2 i) (l₁ := b.2) (l₂ := c.2)
    (by unfold thirdDegree; /-> ⊢ IsTriad (max b.2 c.2 - min b.2 c.2 + 2 * i) b.2 c.2 -/ omega)
  --> this : ∀ (l' : ℕ), ∑ m ∈ range (min b.2 c.2 + 1), ↑(degeneracy m) * (clebschGordan (thirdDegree b.2 c.2 i) b.2 c.2 m * clebschGordan l' b.2 c.2 m) = if thirdDegree b.2 c.2 i = l' then 1 else 0
  simp only [axial, mul_sum, ← mul_assoc] at this ⊢
  --> this : ∀ (l' : ℕ), ∑ x ∈ range (min b.2 c.2 + 1), ↑(degeneracy x) * clebschGordan (thirdDegree b.2 c.2 i) b.2 c.2 x * clebschGordan l' b.2 c.2 x = …
  --> ⊢ ∑ m ∈ range (min b.2 c.2 + 1), ∑ x ∈ range (min b.2 c.2 + 1), … * clebschGordan (thirdDegree b.2 c.2 x) b.2 c.2 m * X (thirdDegree b.2 c.2 x) b c = X (thirdDegree b.2 c.2 i) b c
  rw [sum_comm]
  --> ⊢ ∑ y ∈ range (min b.2 c.2 + 1), ∑ x ∈ range (min b.2 c.2 + 1), ↑(degeneracy x) * clebschGordan (thirdDegree b.2 c.2 i) b.2 c.2 x * clebschGordan (thirdDegree b.2 c.2 y) b.2 c.2 x * X (thirdDegree b.2 c.2 y) b c = X (thirdDegree b.2 c.2 i) b c
  simp only [← sum_mul, this]
  --> ⊢ ∑ x ∈ range (min b.2 c.2 + 1), (if thirdDegree b.2 c.2 i = thirdDegree b.2 c.2 x then 1 else 0) * X (thirdDegree b.2 c.2 x) b c = X (thirdDegree b.2 c.2 i) b c
  simp [thirdDegree, hi]

/-! ### Matrix elements -/

/-- `u` is a function of helicity `m`, with the coefficients `r`. -/
structure HasRow (u : Space → ℝ) (m : ℤ) (r : Subshell → ℝ) : Prop where
  decays : Decays u
  eq (b : Subshell) (m' : ℤ) :
    m'.natAbs ≤ b.2 → ∫ x, u x * orbital b.1 b.2 m' x = if m' = m then r b else 0

theorem hasRow_sum {ι : Type*} (s : Finset ι) (α : ι → ℝ) (a : ι → Subshell) (m : ℤ)
    {r : Subshell → ℝ} (h : ∀ b, ∑ i ∈ s, (if b = a i then α i else 0) = r b) :
    HasRow (fun x => ∑ i ∈ s, α i * orbital (a i).1 (a i).2 m x) m r := by
  refine ⟨.sum _ fun _ _ => (decays_orbital ..).const_mul _, fun b m' hm => ?_⟩
  --> b : Subshell;  m' : ℤ;  hm : m'.natAbs ≤ b.2
  --> ⊢ ∫ (x : Space), (∑ i ∈ s, α i * orbital (a i).1 (a i).2 m x) * orbital b.1 b.2 m' x = if m' = m then r b else 0
  simp only [sum_mul, mul_assoc, mul_comm (orbital _ _ m _)]
  --> ⊢ ∫ (x : Space), ∑ x_1 ∈ s, α x_1 * (orbital b.1 b.2 m' x * orbital (a x_1).1 (a x_1).2 m x) = if m' = m then r b else 0
  rw [integral_finsetSum _ fun _ _ =>
    (((decays_orbital ..).mul (decays_orbital ..)).const_mul _).integrable]
  --> ⊢ ∑ i ∈ s, ∫ (a_1 : Space), α i * (orbital b.1 b.2 m' a_1 * orbital (a i).1 (a i).2 m a_1) ∂volume = if m' = m then r b else 0
  simp only [integral_const_mul, integral_orbital_mul hm, ← h]
  --> ⊢ (∑ x ∈ s, α x * if b.2 = (a x).2 ∧ m' = m ∧ b.1 = (a x).1 then 1 else 0) = if m' = m then ∑ i ∈ s, if b = a i then α i else 0 else 0
  split_ifs with e <;> simp [e, Prod.ext_iff, and_comm]

/-- `X` holds the matrix elements of `g` between orbitals of equal helicity. -/
structure HasMatrix (g : Space × Space → ℝ) (X : Blocks) : Prop where
  decays : Decays g
  eq (m : ℤ) (b c : Subshell) : m.natAbs ≤ b.2 → m.natAbs ≤ c.2 →
    ∫ x, g x * (orbital b.1 b.2 m x.1 * orbital c.1 c.2 m x.2) = X m.natAbs b c

theorem _root_.Jellium.Decays.integrable_mul_orbitals {g : Space × Space → ℝ} (h : Decays g)
    {n l n' l' : ℕ} {m : ℤ} : Integrable fun x => g x * (orbital n l m x.1 * orbital n' l' m x.2) :=
  (h.mul ((decays_orbital ..).mul_prod (decays_orbital ..))).integrable

namespace HasMatrix

variable {g g' : Space × Space → ℝ}

theorem congr (h : HasMatrix g X) (hg : ∀ x, g' x = g x)
    (hX : ∀ m b c, m ≤ b.2 → m ≤ c.2 → Y m b c = X m b c) : HasMatrix g' Y :=
  funext hg ▸ ⟨h.decays, fun m b c hb hc => (h.eq m b c hb hc).trans (hX _ b c hb hc).symm⟩

/-- Exchanging the two vectors transposes the matrices. -/
theorem swap (h : HasMatrix g X) : HasMatrix (fun x => g (x.2, x.1)) fun m b c => X m c b :=
  ⟨h.decays.comp fun x : Space × Space => (x.2, x.1), fun m b c hb hc => by
    --> ⊢ ∫ (x : Space × Space), g (x.2, x.1) * (orbital b.1 b.2 m x.1 * orbital c.1 c.2 m x.2) = X m.natAbs c b
    rw [← h.eq m c b hc hb, Measure.volume_eq_prod, ← integral_prod_swap]
    --> ⊢ ∫ (z : Space × Space), g (z.swap.2, z.swap.1) * (orbital b.1 b.2 m z.swap.1 * orbital c.1 c.2 m z.swap.2) ∂volume.prod volume = ∫ (x : Space × Space), g x * (orbital c.1 c.2 m x.1 * orbital b.1 b.2 m x.2) ∂volume.prod volume
    simp only [Prod.fst_swap, Prod.snd_swap, mul_comm (orbital b.1 _ _ _)]⟩

end HasMatrix

/-- Contracting two kernels multiplies their matrices, one helicity at a time. -/
theorem hasMatrix_sum_mul {u v : Subshell → ℤ → Space → ℝ}
    (hu : ∀ a m, HasRow (u a m) m (X m.natAbs a))
    (hv : ∀ a m, HasRow (v a m) m (axial Y m.natAbs a)) (K : ℕ) :
    HasMatrix (fun x => ∑ a ∈ subshells K, ∑ m ∈ helicities a.2, u a m x.1 * v a m x.2)
      fun m b c => ∑ a ∈ subshells K, X m a b * axial Y m a c := by
  have decays (a m) := (hu a m).decays.mul_prod (hv a m).decays
  --> decays : ∀ (a : Subshell) (m : ℤ), Decays fun x => u a m x.1 * v a m x.2
  refine ⟨.sum _ fun a _ => .sum _ fun m _ => decays a m, fun m b c hb hc => ?_⟩
  --> m : ℤ;  b c : Subshell;  hb : m.natAbs ≤ b.2;  hc : m.natAbs ≤ c.2
  --> ⊢ ∫ (x : Space × Space), (∑ a ∈ subshells K, …) * (orbital b.1 b.2 m x.1 * orbital c.1 c.2 m x.2) = ∑ a ∈ subshells K, X m.natAbs a b * axial Y m.natAbs a c
  simp only [sum_mul]
  --> ⊢ ∫ (x : Space × Space), ∑ x_1 ∈ subshells K, ∑ i ∈ helicities x_1.2, u x_1 i x.1 * v x_1 i x.2 * … = …
  rw [integral_sum_sum _ _ fun a m => (decays a m).integrable_mul_orbitals]
  --> ⊢ ∑ i ∈ subshells K, ∑ k ∈ helicities i.2, ∫ (x : Space × Space), u i k x.1 * v i k x.2 * … = …
  refine sum_congr rfl fun a _ => ?_
  --> a : Subshell;  x✝ : a ∈ subshells K
  --> ⊢ ∑ k ∈ helicities a.2, ∫ (x : Space × Space), u a k x.1 * v a k x.2 * … = …
  have split (m') := integral_prod_mul (μ := volume) (ν := volume)
    (fun x => u a m' x * orbital b.1 b.2 m x) fun x => v a m' x * orbital c.1 c.2 m x
  --> split : ∀ (m' : ℤ), ∫ (z : Space × Space), u a m' z.1 * orbital b.1 b.2 m z.1 * (v a m' z.2 * orbital c.1 c.2 m z.2) ∂volume.prod volume = (∫ (x : Space), u a m' x * orbital b.1 b.2 m x) * ∫ (y : Space), v a m' y * orbital c.1 c.2 m y
  simp only [mul_mul_mul_comm _ (v ..), Measure.volume_eq_prod, split, (hu ..).eq b m hb,
    (hv ..).eq c m hc]
  --> ⊢ (∑ x ∈ helicities a.2, (if m = x then X x.natAbs a b else 0) * if m = x then axial Y x.natAbs a c else 0) = …
  simp +contextual [axial_eq_zero]

/-! ### The matrices of an invariant kernel -/

/-- The function of the third vector that multiplies the orbital `b`, `m` of the second. -/
def row (K : ℕ) (X : Blocks) (b : Subshell) (m : ℤ) (z : Space) : ℝ :=
  ∑ c ∈ subshells K, X m.natAbs b c * orbital c.1 c.2 m z

/-- The matrices of the kernel with the coefficients `C`, when its first vector is
`q • polarAxis`. -/
abbrev onAxis (K : ℕ) (C : Coeffs) (q : ℝ) : Blocks := axial (withRadials K (radial · · q) C)

namespace Expands

variable {f f' : Triple → ℝ} {C D : Coeffs} (h : Expands K f C)
include h

theorem axial_eq_zero (w : ℕ → ℕ → ℝ) (m : ℕ) (hK : K < b.1 + c.1 + max b.2 c.2) :
    axial (withRadials K w C) m b c = 0 :=
  sum_eq_zero fun _ _ => mul_eq_zero_of_right _ (h.withRadials_eq_zero w (by omega))

/-- The rows of the matrices are the coefficients of `row`. -/
theorem hasRow (w : ℕ → ℕ → ℝ) (b : Subshell) (m : ℤ) :
    HasRow (row K (axial (withRadials K w C)) b m) m (axial (withRadials K w C) m.natAbs b) :=
  hasRow_sum _ _ (·) m fun c => by
    --> ⊢ (∑ i ∈ subshells K, if c = i then axial (withRadials K w C) m.natAbs b i else 0) = axial (withRadials K w C) m.natAbs b c
    rw [sum_ite_eq, ite_eq_left_iff, mem_subshells]
    --> ⊢ ¬(c.1 ≤ K ∧ c.2 ≤ K) → 0 = axial (withRadials K w C) m.natAbs b c
    exact fun _ => (h.axial_eq_zero w _ (by omega)).symm

theorem hasMatrix_wave (w : ℕ → ℕ → ℝ) :
    HasMatrix (fun x => wave K (row K (axial (withRadials K w C)) · · x.2) x.1)
      (axial (withRadials K w C)) := by
  refine (hasMatrix_sum_mul (X := fun _ a b => if b = a then 1 else 0)
    (fun a m => hasRow_sum {a} 1 (·) m (by simp)) (h.hasRow w) K).congr
    (fun x => by simp [wave, mul_comm]) fun m b c _ _ => .symm ?_
  --> m : ℕ;  b c : Subshell;  x✝¹ : m ≤ b.2;  x✝ : m ≤ c.2
  --> ⊢ ∑ a ∈ subshells K, (if b = a then 1 else 0) * axial (withRadials K w C) m a c = axial (withRadials K w C) m b c
  simp only [boole_mul, sum_ite_eq, ite_eq_left_iff, mem_subshells]
  --> ⊢ ¬(b.1 ≤ K ∧ b.2 ≤ K) → 0 = axial (withRadials K w C) m b c
  exact fun _ => (h.axial_eq_zero w _ (by omega)).symm

/-- Let a linear functional `Λ` act on the first vector, and treat each orbital like a multiple `w`
of its harmonic at the pole. Then it leaves the operator with the matrices
`axial (withRadials K w C)`. -/
theorem map_eq_wave {w : ℕ → ℕ → ℝ} (Λ : (Space → ℝ) →ₗ[ℝ] ℝ)
    (hΛ : ∀ a ∈ subshells K, ∀ m ∈ helicities a.2,
      Λ (orbital a.1 a.2 m) = w a.1 a.2 * harmonic a.2 m polarAxis)
    (y z : Space) : Λ (f ⟨·, y, z⟩) = wave K (row K (axial (withRadials K w C)) · · z) y := by
  have linear (α : Space → Subshell → ℤ → ℝ) (y : Space) :
      Λ (fun x => wave K (α x) y) = wave K (fun a m => Λ (α · a m)) y := by
    simp only [wave, mul_comm _ (orbital ..), ← smul_eq_mul, ← map_smul, ← map_sum]
    --> ⊢ (Λ fun x => ∑ x_1 ∈ subshells K, ∑ x_2 ∈ helicities x_1.2, orbital x_1.1 x_1.2 x_2 y • α x x_1 x_2) = Λ (∑ x ∈ subshells K, ∑ x_1 ∈ helicities x.2, orbital x.1 x.2 x_1 y • fun x_2 => α x_2 x x_1)
    exact congrArg Λ (funext fun x => by simp)
  -- The functional sees only the helicity `0`. So the other two vectors have equal helicities,
  have first (b c : Subshell) (m m' : ℤ) :
      Λ (wave K fun a m₀ => C a b c * threeJ a.2 c.2 b.2 m₀ m' m) =
        if m = m' then axial (withRadials K w C) m.natAbs b c else 0 := by
    trans ∑ a ∈ subshells K, ∑ m₀ ∈ helicities a.2,
      (C a b c * threeJ a.2 b.2 c.2 m₀ m m') • Λ (orbital a.1 a.2 m₀)
    --> ⊢ … = ∑ a ∈ subshells K, ∑ m₀ ∈ helicities a.2, (C a b c * threeJ a.2 b.2 c.2 m₀ m m') • Λ (orbital a.1 a.2 m₀)
    · simp only [← map_smul, ← map_sum, threeJ_swap₁₂ _ b.2 c.2]
      --> ⊢ Λ (wave K fun a m₀ => C a b c * threeJ a.2 b.2 c.2 m₀ m m') = Λ (∑ x ∈ subshells K, ∑ x_1 ∈ helicities x.2, (C x b c * threeJ x.2 b.2 c.2 x_1 m m') • orbital x.1 x.2 x_1)
      exact congrArg Λ (funext fun x => by simp [wave])
    --> ⊢ ∑ a ∈ subshells K, ∑ m₀ ∈ helicities a.2, (C a b c * threeJ a.2 b.2 c.2 m₀ m m') • Λ (orbital a.1 a.2 m₀) = …
    trans ∑ l ∈ range (K + 1), √(2 * l + 1) * threeJ l b.2 c.2 0 m m' * withRadials K w C l b c
    --> ⊢ … = ∑ l ∈ range (K + 1), √(2 * ↑l + 1) * threeJ l b.2 c.2 0 m m' * withRadials K w C l b c
    · simp +contextual only [hΛ]
      --> ⊢ ∑ x ∈ subshells K, ∑ x_1 ∈ helicities x.2, (C x b c * threeJ x.2 b.2 c.2 x_1 m m') • (w x.1 x.2 * harmonic x.2 x_1 polarAxis) = …
      simp [harmonic_polarAxis, sum_subshells, withRadials, mul_sum]
      --> ⊢ ∑ x ∈ range (K + 1), ∑ x_1 ∈ range (K + 1), C (x_1, x) b c * threeJ x b.2 c.2 0 m m' * (w x_1 x * √(2 * ↑x + 1)) = ∑ l ∈ range (K + 1), ∑ i ∈ range (K + 1), … * (w i l * C (i, l) b c)
      congr! 2
      --> a✝¹ : x✝¹ ∈ range (K + 1);  a✝ : x✝ ∈ range (K + 1)
      --> ⊢ C (x✝, x✝¹) b c * threeJ x✝¹ b.2 c.2 0 m m' * (w x✝ x✝¹ * √(2 * ↑x✝¹ + 1)) = √(2 * ↑x✝¹ + 1) * threeJ x✝¹ b.2 c.2 0 m m' * (w x✝ x✝¹ * C (x✝, x✝¹) b c)
      ring
    -- and the sum over its angular momentum is that of Clebsch and Gordan.
    --> ⊢ ∑ l ∈ range (K + 1), √(2 * ↑l + 1) * threeJ l b.2 c.2 0 m m' * withRadials K w C l b c = …
    simp only [threeJ_axial, ite_mul, zero_mul, sum_ite_irrel, sum_const_zero]
    --> ⊢ (if m = m' then ∑ x ∈ range (K + 1), clebschGordan x b.2 c.2 m.natAbs * withRadials K w C x b c else 0) = …
    have fits {l r} (hl : r * withRadials K w C l b c ≠ 0) : Fits K (0, l) b c :=
      not_imp_comm.1 (h.withRadials_eq_zero w) (right_ne_zero_of_mul hl)
    refine if_congr .rfl (sum_bij_ne_zero (fun i _ _ => thirdDegree b.2 c.2 i)
      (fun i _ hi => mem_range.2 (by have := fits hi; omega)) (by simp [thirdDegree])
      (fun l _ hl => ?_) fun _ _ _ => rfl).symm rfl
    --> l : ℕ;  x✝ : l ∈ range (K + 1);  hl : clebschGordan l b.2 c.2 m.natAbs * withRadials K w C l b c ≠ 0
    --> ⊢ ∃ a, ∃ (_ : a ∈ range (min b.2 c.2 + 1)) (_ : clebschGordan (thirdDegree b.2 c.2 a) b.2 c.2 m.natAbs * withRadials K w C (thirdDegree b.2 c.2 a) b c ≠ 0), thirdDegree b.2 c.2 a = l
    have := fits hl
    --> this : Fits K (0, l) b c
    obtain ⟨i, hi, rfl⟩ : ∃ i ≤ min b.2 c.2, thirdDegree b.2 c.2 i = l :=
      ⟨(l - thirdDegree b.2 c.2 0) / 2, by unfold thirdDegree; /-> ⊢ (l - (max b.2 c.2 - min b.2 c.2 + 2 * 0)) / 2 ≤ min b.2 c.2 ∧ max b.2 c.2 - min b.2 c.2 + 2 * ((l - (max b.2 c.2 - min b.2 c.2 + 2 * 0)) / 2) = l -/ omega⟩
    --> ⊢ ∃ a, ∃ (_ : a ∈ range (min b.2 c.2 + 1)) (_ : …), thirdDegree b.2 c.2 a = thirdDegree b.2 c.2 i
    exact ⟨i, mem_range_succ_iff.2 hi, hl, rfl⟩
  simp only [fun x => h.swap₁₂.eq_wave x z y, linear, first]
  --> ⊢ wave K (fun a m => wave K (fun a_1 m_1 => if m = m_1 then axial (withRadials K w C) m.natAbs a a_1 else 0) z) y = …
  congr! 3 with b m
  --> b : Subshell;  m : ℤ
  --> ⊢ wave K (fun a m_1 => if m = m_1 then axial (withRadials K w C) m.natAbs b a else 0) z = row K (axial (withRadials K w C)) b m z
  refine sum_congr rfl fun c _ => ?_
  --> c : Subshell;  x✝ : c ∈ subshells K
  --> ⊢ ∑ m_1 ∈ helicities c.2, (fun a m_2 => if m = m_2 then … else 0) c m_1 * orbital c.1 c.2 m_1 z = axial (withRadials K w C) m.natAbs b c * orbital c.1 c.2 m z
  simp +contextual [Oscillator.axial_eq_zero]

/-- With its first vector on the axis, a kernel is the operator with the matrices `onAxis`. -/
theorem apply_polarAxis (q : ℝ) (y z : Space) :
    f (q • polarAxis, y, z) = wave K (row K (onAxis K C q) · · z) y :=
  h.map_eq_wave (.proj (q • polarAxis))
    (fun a _ m _ => by simp [orbital, radial, harmonic_smul, norm_smul]; ring) y z

/-- If two kernels differ by a change `L` of their last two vectors, then so do their matrices, for
any weights `w`. So we may transform each radial function of the first vector by itself. -/
theorem exists_hasMatrix_comp {L : Space × Space → Space × Space}
    (h' : Expands K (fun x => f (x.1, L x.2)) D) (w : ℕ → ℕ → ℝ) :
    ∃ g, HasMatrix g (axial (withRadials K w C)) ∧
      HasMatrix (fun x => g (L x)) (axial (withRadials K w D)) := by
  obtain ⟨I, hI⟩ := exists_linear_integral Space ℝ
  --> I : (Space → ℝ) →ₗ[ℝ] ℝ;  hI : ∀ (f : Space → ℝ), Integrable f volume → I f = ∫ (x : Space), f x
  let Λ := I ∘ₗ .mulLeft ℝ (wave K fun a m => w a.1 a.2 * harmonic a.2 m polarAxis)
  have hΛ (a) (ha : a ∈ subshells K) (m) (hm : m ∈ helicities a.2) :
      Λ (orbital a.1 a.2 m) = w a.1 a.2 * harmonic a.2 m polarAxis :=
    (hI _ ((decays_wave ..).mul (decays_orbital ..)).integrable).trans
      (integral_wave_mul_orbital _ ha hm)
  refine ⟨_, h.hasMatrix_wave w, (h'.hasMatrix_wave w).congr (fun x => ?_) fun _ _ _ _ _ => rfl⟩
  --> x : Space × Space
  --> ⊢ wave K (fun x1 x2 => row K (axial (withRadials K w C)) x1 x2 (L x).2) (L x).1 = wave K (fun x1 x2 => row K (axial (withRadials K w D)) x1 x2 x.2) x.1
  rw [← h.map_eq_wave Λ hΛ, ← h'.map_eq_wave Λ hΛ]

end Expands

end Jellium.Oscillator

end

end Jellium.Math.Invariants.Axial

section Jellium.Math.Invariants.Mixing

/-!
# Mixing two vectors

How do the matrix elements of `g` change under the reflection `mix c s`? This is the problem of
Talmi and Moshinsky. In the cylindrical basis, the reflection acts on each of the three helicity
components alone, as a beam splitter (`HasMatrix.mixes`). So instead of one large matrix we need
seven small ones: two brackets, three splitters and two more brackets.

The identities hold for polynomials. The Fourier transform carries them over to the orbitals.

We need this to go from two momentum transfers of a collision to the rows and columns of an
operator, which are their sum and difference.
-/

open Finset MeasureTheory Complex
open scoped Real RealInnerProductSpace Shortcuts

noncomputable section

namespace Jellium.Oscillator

variable {c s : ℝ} {g : Space × Space → ℝ} {X Y : Blocks}

/-- Mixing two vectors preserves the volume. -/
theorem measurePreserving_mix (h : c ^ 2 + s ^ 2 = 1) : MeasurePreserving (mix c s) := by
  let T : Module.End ℝ (Space × Space) :=
    .prod (c • .fst .. + s • .snd ..) (s • .fst .. - c • .snd ..)
  rw [show mix c s = T from funext fun x => by simp [T, mix]]
  --> ⊢ MeasurePreserving (⇑T) volume volume
  exact measurePreserving_of_involutive T (mix_mix h)

theorem integral_mix {E : Type*} [NormedAddCommGroup E] [NormedSpace ℝ E] (h : c ^ 2 + s ^ 2 = 1)
    (f : Space × Space → E) : ∫ x, f (mix c s x) = ∫ x, f x :=
  (measurePreserving_mix h).integral_comp
    ((measurePreserving_mix h).measurable.measurableEmbedding
      (Function.Involutive.injective (mix_mix h))) f

/-! ### From orbitals to polynomials -/

/-- **Bargmann's correspondence.** The Fourier transform of a spherical polynomial times a Gaussian
is the matching orbital times the ground state, up to a factor that depends only on the degree. -/
theorem integral_spherical_mul (m : ℤ) (n l : ℕ) (x : Space) :
    ∫ ξ, value ξ (spherical m n l) * tilted 1 I x ξ =
      I ^ (2 * n + l) * (√(2 * π) ^ 6 * gauss (‖x‖ ^ 2) * profile n l (‖x‖ ^ 2) : ℝ) *
        value x (solidHarmonic l m) := by
  have h := integral_value_mul one_pos (z := I) (ζ := -1) (by simp) x
    (isHarmonic_solidHarmonic l m) n
  --> h : ∫ (x_1 : Space), (value x_1) (lengthSq ^ n * solidHarmonic l m) * tilted 1 I x x_1 = ↑(√(2 * π * 1) ^ 3 * rexp (1 * -1 * ‖x‖ ^ 2 / 2) * monicLaguerre l 1 n (1 ^ 2 * -1 * ‖x‖ ^ 2)) * (↑1 * I) ^ l * (value x) (solidHarmonic l m)
  rw [show monicLaguerre l 1 n (1 ^ 2 * -1 * ‖x‖ ^ 2) =
        monicLaguerre l (-1 * -1) n (-1 * ‖x‖ ^ 2) by simp,
    monicLaguerre_mul, show 1 * -1 * ‖x‖ ^ 2 / 2 = -(‖x‖ ^ 2 + ‖x‖ ^ 2) / 4 by ring,
    ← (eq_div_iff (by positivity)).1 (gauss_mul_gauss ..), mul_one] at h
  --> h : … = ↑(√(2 * π) ^ 3 * (gauss (‖x‖ ^ 2) * gauss (‖x‖ ^ 2) * √(2 * π) ^ 3) * ((-1) ^ n * monicLaguerre l (-1) n (‖x‖ ^ 2))) * (↑1 * I) ^ l * (value x) (solidHarmonic l m)
  simp only [spherical, map_smul, smul_mul_assoc, integral_smul, h]
  --> ⊢ (√(radialNorm n l))⁻¹ • (↑(√(2 * π) ^ 3 * (gauss (‖x‖ ^ 2) * gauss (‖x‖ ^ 2) * √(2 * π) ^ 3) * ((-1) ^ n * monicLaguerre l (-1) n (‖x‖ ^ 2))) * (↑1 * I) ^ l * (value x) (solidHarmonic l m)) = …
  push_cast [profile_eq, real_smul, pow_add, pow_mul, I_sq]
  --> ⊢ (↑√(radialNorm n l))⁻¹ * (↑√(2 * π) ^ 3 * (↑(gauss (‖x‖ ^ 2)) * ↑(gauss (‖x‖ ^ 2)) * ↑√(2 * π) ^ 3) * ((-1) ^ n * ↑(monicLaguerre l (-1) n (‖x‖ ^ 2))) * (1 * I) ^ l * (value x) (solidHarmonic l m)) = (-1) ^ n * I ^ l * (↑√(2 * π) ^ 6 * ↑(gauss (‖x‖ ^ 2)) * (↑(monicLaguerre l (-1) n (‖x‖ ^ 2)) / ↑√(radialNorm n l) * ↑(gauss (‖x‖ ^ 2)))) * (value x) (solidHarmonic l m)
  ring

/-- The polynomial that stands for two orbitals of opposite helicities. -/
def pairState (m : ℤ) (a b : Subshell) (ξ : Space × Space) : ℂ :=
  value ξ.1 (spherical m a.1 a.2) * value ξ.2 (spherical (-m) b.1 b.2)

/-- A single linear functional of polynomials gives the matrix elements of degree `e` of all the
reflections of `g`. -/
theorem exists_functional (g : Space × Space → ℝ) (e : ℕ) :
    ∃ Φ : (Space × Space → ℂ) →ₗ[ℝ] ℝ, ∀ c s X,
      c ^ 2 + s ^ 2 = 1 → HasMatrix (fun x => g (mix c s x)) X →
      ∀ (m : ℤ) (a b : Subshell),
        m.natAbs ≤ a.2 → m.natAbs ≤ b.2 → 2 * a.1 + a.2 + (2 * b.1 + b.2) = e →
        Φ (fun ξ => pairState m a b (mix c s ξ)) = X m.natAbs a b := by
  obtain ⟨inner, hinner⟩ := exists_linear_integral (Space × Space) ℂ
  --> inner : (Space × Space → ℂ) →ₗ[ℝ] ℂ
  --> hinner : ∀ (f : Space × Space → ℂ), Integrable f volume → inner f = ∫ (x : Space × Space), f x
  obtain ⟨outer, houter⟩ := exists_linear_integral (Space × Space) ℝ
  -- `Φ` takes a Gaussian Fourier transform of the polynomial, and integrates that against `g`.
  --> outer : (Space × Space → ℝ) →ₗ[ℝ] ℝ
  --> houter : ∀ (f : Space × Space → ℝ), Integrable f volume → outer f = ∫ (x : Space × Space), f x
  let waves (x ξ : Space × Space) := tilted 1 I x.1 ξ.1 * tilted 1 I x.2 ξ.2 /
    (I ^ e * (√(2 * π) ^ 12 * (gauss (‖x.1‖ ^ 2) * gauss (‖x.2‖ ^ 2)) : ℝ))
  refine ⟨outer ∘ₗ .pi fun x => g x • reLm ∘ₗ inner ∘ₗ .mulRight ℝ (waves x),
    fun c s X h hX m a b ha hb he => ?_⟩
  --> c s : ℝ;  X : Blocks;  h : c ^ 2 + s ^ 2 = 1;  hX : HasMatrix (fun x => g (mix c s x)) X;  m : ℤ
  --> a b : Subshell;  ha : m.natAbs ≤ a.2;  hb : m.natAbs ≤ b.2;  he : 2 * a.1 + a.2 + (2 * b.1 + b.2) = e
  --> ⊢ ((outer ∘ₗ LinearMap.pi fun x => g x • reLm ∘ₗ inner ∘ₗ LinearMap.mulRight ℝ (waves x)) …) = X m.natAbs a b
  have invariant (x ξ) : waves (mix c s x) (mix c s ξ) = waves x ξ := by
    simp only [waves, tilted, gauss_mul_gauss, ← exp_add, add_add_add_comm _ (I * _), ← mul_add,
      ← ofReal_add, ← add_div, ← neg_add, norm_mix h, inner_mix h]
  have integrable (x) : Integrable fun ξ => pairState m a b ξ * waves x ξ := by
    simp only [pairState, waves, ← mul_div_assoc, mul_mul_mul_comm (value _ _) (value _ _)]
    --> ⊢ Integrable (fun ξ => (value ξ.1) (spherical m a.1 a.2) * tilted 1 I x.1 ξ.1 * ((value ξ.2) (spherical (-m) b.1 b.2) * tilted 1 I x.2 ξ.2) / (I ^ e * ↑(√(2 * π) ^ 12 * (gauss (‖x.1‖ ^ 2) * gauss (‖x.2‖ ^ 2))))) volume
    exact ((integrable_value_mul one_pos ..).mul_prod (integrable_value_mul one_pos ..)).div_const _
  -- This transform turns `pairState` into a product of orbitals.
  let both (m : ℤ) (x : Space × Space) := orbital a.1 a.2 m x.1 * orbital b.1 b.2 m x.2
  have transform (x) : (∫ ξ, pairState m a b ξ * waves x ξ).re = (both m x + both (-m) x) / 2 := by
    simp only [pairState, waves, ← mul_div_assoc, mul_mul_mul_comm (value _ _) (value _ _)]
    --> ⊢ (∫ (ξ : Space × Space), (value ξ.1) (spherical m a.1 a.2) * tilted 1 I x.1 ξ.1 * ((value ξ.2) (spherical (-m) b.1 b.2) * tilted 1 I x.2 ξ.2) / (I ^ e * ↑(√(2 * π) ^ 12 * (gauss (‖x.1‖ ^ 2) * gauss (‖x.2‖ ^ 2))))).re = (both m x + both (-m) x) / 2
    rw [integral_div, Measure.volume_eq_prod,
      integral_prod_mul (fun ξ => value ξ _ * tilted 1 I x.1 ξ)
        fun ξ => value ξ _ * tilted 1 I x.2 ξ,
      integral_spherical_mul, integral_spherical_mul]
    --> ⊢ (I ^ (2 * a.1 + a.2) * ↑(√(2 * π) ^ 6 * gauss (‖x.1‖ ^ 2) * profile a.1 a.2 (‖x.1‖ ^ 2)) * (value x.1) (solidHarmonic a.2 m) * (I ^ (2 * b.1 + b.2) * ↑(√(2 * π) ^ 6 * gauss (‖x.2‖ ^ 2) * profile b.1 b.2 (‖x.2‖ ^ 2)) * (value x.2) (solidHarmonic b.2 (-m))) / …).re = (both m x + both (-m) x) / 2
    trans ((profile a.1 a.2 (‖x.1‖ ^ 2) * profile b.1 b.2 (‖x.2‖ ^ 2) : ℝ) *
      (value x.1 (solidHarmonic a.2 m) * value x.2 (solidHarmonic b.2 (-m)))).re
    --> ⊢ … = (↑(profile a.1 a.2 (‖x.1‖ ^ 2) * profile b.1 b.2 (‖x.2‖ ^ 2)) * ((value x.1) (solidHarmonic a.2 m) * (value x.2) (solidHarmonic b.2 (-m)))).re
    · refine congrArg _ (div_eq_of_eq_mul (mul_ne_zero (by simp) (ofReal_ne_zero.2 ?_)) ?_)
      --> ⊢ √(2 * π) ^ 12 * (gauss (‖x.1‖ ^ 2) * gauss (‖x.2‖ ^ 2)) ≠ 0
      · positivity [gauss_pos (‖x.1‖ ^ 2), gauss_pos (‖x.2‖ ^ 2)]
      --> ⊢ … = … * … * (I ^ e * ↑(√(2 * π) ^ 12 * (gauss (‖x.1‖ ^ 2) * gauss (‖x.2‖ ^ 2))))
      · push_cast [← he]
        --> ⊢ I ^ (2 * a.1 + a.2) * (↑√(2 * π) ^ 6 * ↑(gauss (‖x.1‖ ^ 2)) * ↑(profile a.1 a.2 (‖x.1‖ ^ 2))) * (value x.1) (solidHarmonic a.2 m) * (I ^ (2 * b.1 + b.2) * (↑√(2 * π) ^ 6 * ↑(gauss (‖x.2‖ ^ 2)) * ↑(profile b.1 b.2 (‖x.2‖ ^ 2))) * …) = ↑(profile a.1 a.2 (‖x.1‖ ^ 2)) * ↑(profile b.1 b.2 (‖x.2‖ ^ 2)) * … * (I ^ (2 * a.1 + a.2 + (2 * b.1 + b.2)) * (↑√(2 * π) ^ 12 * (↑(gauss (‖x.1‖ ^ 2)) * ↑(gauss (‖x.2‖ ^ 2)))))
        ring
    --> ⊢ (↑(profile a.1 a.2 (‖x.1‖ ^ 2) * profile b.1 b.2 (‖x.2‖ ^ 2)) * ((value x.1) (solidHarmonic a.2 m) * …)).re = (both m x + both (-m) x) / 2
    · simp only [re_ofReal_mul, re_value_mul, both, orbital]
      --> ⊢ profile a.1 a.2 (‖x.1‖ ^ 2) * profile b.1 b.2 (‖x.2‖ ^ 2) * ((harmonic a.2 m x.1 * harmonic b.2 m x.2 + harmonic a.2 (-m) x.1 * harmonic b.2 (-m) x.2) / 2) = (profile a.1 a.2 (‖x.1‖ ^ 2) * harmonic a.2 m x.1 * (profile b.1 b.2 (‖x.2‖ ^ 2) * harmonic b.2 m x.2) + profile a.1 a.2 (‖x.1‖ ^ 2) * harmonic a.2 (-m) x.1 * (profile b.1 b.2 (‖x.2‖ ^ 2) * harmonic b.2 (-m) x.2)) / 2
      ring
  -- It commutes with the reflection, which we can thus move from the polynomial to `g`.
  have hboth (m) : Integrable fun x => g (mix c s x) * both m x := hX.decays.integrable_mul_orbitals
  let f (x) := (g (mix c s x) * both m x + g (mix c s x) * both (-m) x) / 2
  trans outer fun x => f (mix c s x)
  --> ⊢ … = outer fun x => f (mix c s x)
  · refine congrArg outer (funext fun x => ?_)
    --> x : Space × Space  ⊢ (LinearMap.pi …) (fun ξ => pairState m a b (mix c s ξ)) x = f (mix c s x)
    have := (hinner _
      ((measurePreserving_mix h).integrable_comp_of_integrable (integrable (mix c s x)))).trans
      (integral_mix h fun ξ => pairState m a b ξ * waves _ ξ)
    --> this : inner ((fun ξ => pairState m a b ξ * waves (mix c s x) ξ) ∘ mix c s) = ∫ (x_1 : Space × Space), pairState m a b x_1 * waves (mix c s x) x_1
    simp only [Function.comp_def, invariant] at this
    --> this : (inner fun x_1 => pairState m a b (mix c s x_1) * waves x x_1) = ∫ (ξ : Space × Space), …
    simp [Pi.mul_def, this, transform, f, mix_mix h]
    --> ⊢ g x * ((both m (mix c s x) + both (-m) (mix c s x)) / 2) = (g x * both m (mix c s x) + g x * both (-m) (mix c s x)) / 2
    ring
  --> ⊢ (outer fun x => f (mix c s x)) = X m.natAbs a b
  rw [houter (fun x => f (mix c s x)) ((measurePreserving_mix h).integrable_comp_of_integrable
      (g := f) (((hboth _).add (hboth _)).div_const 2)),
    integral_mix h, integral_div, integral_add (hboth _) (hboth _), hX.eq m a b ha hb,
    hX.eq (-m) a b (by omega) (by omega), Int.natAbs_neg, add_self_div_two]

/-! ### The stages of the transformation -/

/-- The subshell with `n` nodes and the degree `m + e`. -/
abbrev subshell (m e n : ℕ) : Subshell := (n, m + (e - 2 * n))

/-- The matrix elements with a cylindrical state for the first vector. -/
def halfCylindrical (X : Blocks) (m e₁ e₂ a₁ n₂ : ℕ) : ℝ :=
  ∑ n₁ ∈ range (e₁ / 2 + 1), bracket m e₁ n₁ a₁ * X m (subshell m e₁ n₁) (subshell m e₂ n₂)

/-- The matrix elements between cylindrical states of helicity `m`. The two vectors have the degrees
`m + e₁` and `m + e₂`, and `a₁` and `a₂` further pairs of transverse quanta. -/
def toCylindrical (X : Blocks) (m e₁ e₂ a₁ a₂ : ℕ) : ℝ :=
  ∑ n₂ ∈ range (e₂ / 2 + 1), bracket m e₂ n₂ a₂ * halfCylindrical X m e₁ e₂ a₁ n₂

/-- The cylindrical matrix elements, indexed by the numbers of quanta. There are `n` of each
transverse helicity, of which the first vector has `i` and `j`. The vectors have `z₁` and `z₂` axial
quanta. -/
def byQuanta (X : Blocks) (n z₁ z₂ i j : ℕ) : ℝ :=
  toCylindrical X (max i j - min i j) (2 * min i j + z₁) (2 * (n - max i j) + z₂) (min i j)
    (n - max i j)

/-- The matrix elements after both transverse beam splitters. -/
def mixTransverse (c s : ℝ) (X : Blocks) (n z₁ z₂ i j : ℕ) : ℝ :=
  ∑ j' ∈ range (n + 1), beamSplitter c s n j j' *
    ∑ i' ∈ range (n + 1), beamSplitter c s n i i' * byQuanta X n z₁ z₂ i' j'

/-- Three beam splitters turn `X` into `Y`. -/
def Mixes (c s : ℝ) (X Y : Blocks) : Prop :=
  ∀ n z₁ z₂, ∀ i ≤ n, ∀ j ≤ n, byQuanta Y n z₁ z₂ i j =
    ∑ z ∈ range (z₁ + z₂ + 1),
      beamSplitter c s (z₁ + z₂) z₁ z * mixTransverse c s X n z (z₁ + z₂ - z) i j

/-- **The transformation of Talmi and Moshinsky.** The matrices of a function and of its reflection
differ by three beam splitters. -/
theorem HasMatrix.mixes (hX : HasMatrix g X) (h : c ^ 2 + s ^ 2 = 1)
    (hY : HasMatrix (fun x => g (mix c s x)) Y) : Mixes c s X Y := by
  intro n z₁ z₂ i hi j hj
  --> n z₁ z₂ i : ℕ;  hi : i ≤ n;  j : ℕ;  hj : j ≤ n
  --> ⊢ byQuanta Y n z₁ z₂ i j = ∑ z ∈ range (z₁ + z₂ + 1), beamSplitter c s (z₁ + z₂) z₁ z * mixTransverse c s X n z (z₁ + z₂ - z) i j
  obtain ⟨Φ, hΦ⟩ := exists_functional g (2 * n + z₁ + z₂)
  --> Φ : (Space × Space → ℂ) →ₗ[ℝ] ℝ
  --> hΦ : ∀ (c s : ℝ) (X : Blocks), c ^ 2 + s ^ 2 = 1 → HasMatrix (fun x => g (mix c s x)) X → ∀ (m : ℤ) (a b : Subshell), m.natAbs ≤ a.2 → m.natAbs ≤ b.2 → 2 * a.1 + a.2 + (2 * b.1 + b.2) = 2 * n + z₁ + z₂ → (Φ fun ξ => pairState m a b (mix c s ξ)) = X m.natAbs a b
  let state (k : Fin 3) (i i' : ℕ) (ξ : Space × Space) :=
    numberState (components k ξ.1) i * numberState (components k ξ.2) i'
  -- A cylindrical matrix element is the value of `Φ` on a monomial in the six components.
  have monomial {X : Blocks} (L : Space × Space → Space × Space)
      (hL : ∀ (m : ℤ) (a b : Subshell),
        m.natAbs ≤ a.2 → m.natAbs ≤ b.2 → 2 * a.1 + a.2 + (2 * b.1 + b.2) = 2 * n + z₁ + z₂ →
        Φ (fun ξ => pairState m a b (L ξ)) = X m.natAbs a b)
      {z z' i j : ℕ} (hz : z + z' = z₁ + z₂) (hi : i ≤ n) (hj : j ≤ n) : byQuanta X n z z' i j =
        Φ fun ξ => state 0 i (n - i) (L ξ) * state 1 j (n - j) (L ξ) * state 2 z z' (L ξ) := by
    rw [byQuanta, show max i j - min i j = (i - j : ℤ).natAbs by omega]
    --> ⊢ toCylindrical X (↑i - ↑j).natAbs (2 * min i j + z) (2 * (n - max i j) + z') (min i j) (n - max i j) = …
    generalize hm : (i - j : ℤ) = m, ha : min i j = a, hb : n - max i j = b
    --> m : ℤ;  a b : ℕ;  hm : ↑i - ↑j = m;  ha : min i j = a;  hb : n - max i j = b
    --> ⊢ toCylindrical X m.natAbs (2 * a + z) (2 * b + z') a b = …
    trans Φ fun ξ => value (L ξ).1 (cylindrical m a (2 * a + z - 2 * a)) *
      value (L ξ).2 (cylindrical (-m) b (2 * b + z' - 2 * b))
    --> ⊢ … = Φ fun ξ => (value (L ξ).1) (cylindrical m a (2 * a + z - 2 * a)) * (value (L ξ).2) (cylindrical (-m) b (2 * b + z' - 2 * b))
    · rw [cylindrical_eq_sum m (by omega), cylindrical_eq_sum (-m) (by omega), toCylindrical,
        sum_congr rfl fun n₂ h₂ => by
          --> n₂ : ℕ;  h₂ : n₂ ∈ range ((2 * b + z') / 2 + 1)
          --> ⊢ bracket m.natAbs (2 * b + z') n₂ b * halfCylindrical X m.natAbs (2 * a + z) (2 * b + z') a n₂ = ?m.326 n₂
          rw [halfCylindrical, sum_congr rfl fun n₁ h₁ => by
            --> n₁ : ℕ;  h₁ : n₁ ∈ range ((2 * a + z) / 2 + 1)
            --> ⊢ bracket m.natAbs (2 * a + z) n₁ a * X m.natAbs (subshell m.natAbs (2 * a + z) n₁) (subshell m.natAbs (2 * b + z') n₂) = ?m.346 n₁
            rw [← hL m _ _ (by simp) (by simp) (by simp at h₁ h₂ ⊢; /-> h₁ : n₁ ≤ (2 * a + z) / 2;  h₂ : n₂ ≤ (2 * b + z') / 2  ⊢ 2 * n₁ + (m.natAbs + (2 * a + z - 2 * n₁)) + (2 * n₂ + (m.natAbs + (2 * b + z' - 2 * n₂))) = 2 * n + z₁ + z₂ -/ omega)]]]
      simp only [← smul_eq_mul (bracket ..), ← Φ.map_smul, ← map_sum Φ]
      refine congrArg Φ (funext fun ξ => ?_)
      --> ξ : Space × Space  ⊢ (long)
      simp only [Finset.sum_apply, Pi.smul_apply, map_sum, map_smul, mul_sum, mul_smul_comm]
      simp only [sum_mul, smul_mul_assoc, pairState, Int.natAbs_neg]
    --> ⊢ (Φ fun ξ => (value (L ξ).1) (cylindrical m a (2 * a + z - 2 * a)) * (value (L ξ).2) (cylindrical (-m) b (2 * b + z' - 2 * b))) = …
    · refine congrArg Φ (funext fun ξ => ?_)
      --> ξ : Space × Space
      --> ⊢ (value (L ξ).1) (cylindrical m a (2 * a + z - 2 * a)) * (value (L ξ).2) (cylindrical (-m) b (2 * b + z' - 2 * b)) = state 0 i (n - i) (L ξ) * state 1 j (n - j) (L ξ) * state 2 z z' (L ξ)
      simp only [cylindrical, map_mul, map_numberState, value_X, state, Nat.add_sub_cancel_left,
        neg_neg,
        show m.toNat + a = i ∧ (-m).toNat + a = j ∧ (-m).toNat + b = n - i ∧ m.toNat + b = n - j by
          omega]
      ring
  -- That holds before and after mixing, and the binomial theorem relates the two monomials.
  have before := @monomial X (·) fun m a b ha hb he => by
    --> m : ℤ;  a b : Subshell;  ha : m.natAbs ≤ a.2;  hb : m.natAbs ≤ b.2
    --> he : 2 * a.1 + a.2 + (2 * b.1 + b.2) = 2 * n + z₁ + z₂
    --> ⊢ (Φ fun ξ => pairState m a b ξ) = X m.natAbs a b
    simpa [mix, pairState, mul_comm] using hΦ 0 1 (fun m a b => X m b a) (by simp)
      (by simpa [mix] using hX.swap) (-m) b a (by omega) (by omega) (by omega)
  --> before : ∀ {z z' i j : ℕ}, z + z' = z₁ + z₂ → i ≤ n → j ≤ n → byQuanta X n z z' i j = Φ fun ξ => state 0 i (n - i) ξ * state 1 j (n - j) ξ * state 2 z z' ξ
  rw [monomial _ (hΦ c s Y h hY) rfl hi hj,
    sum_congr rfl fun z hz => by
      --> z : ℕ;  hz : z ∈ range (z₁ + z₂ + 1)
      --> ⊢ beamSplitter c s (z₁ + z₂) z₁ z * mixTransverse c s X n z (z₁ + z₂ - z) i j = ?m.477 z
      rw [mixTransverse, sum_congr rfl fun j hj => by
        --> hj✝ : j✝ ≤ n;  hj : j ∈ range (n + 1)
        --> ⊢ beamSplitter c s n j✝ j * ∑ i' ∈ range (n + 1), beamSplitter c s n i i' * byQuanta X n z (z₁ + z₂ - z) i' j = ?m.499 j
        rw [sum_congr rfl fun i hi => by
          --> hi✝ : i✝ ≤ n;  hi : i ∈ range (n + 1)
          --> ⊢ beamSplitter c s n i✝ i * byQuanta X n z (z₁ + z₂ - z) i j = ?m.512 i
          rw [before (by grind) (mem_range_succ_iff.1 hi) (mem_range_succ_iff.1 hj)]]]]
  --> ⊢ (Φ fun ξ => state 0 i (n - i) (mix c s ξ) * state 1 j (n - j) (mix c s ξ) * state 2 z₁ z₂ (mix c s ξ)) = ∑ z ∈ range (z₁ + z₂ + 1), beamSplitter c s (z₁ + z₂) z₁ z * ∑ j_1 ∈ range (n + 1), beamSplitter c s n j j_1 * ∑ i_1 ∈ range (n + 1), beamSplitter c s n i i_1 * Φ fun ξ => state 0 i_1 (n - i_1) ξ * state 1 j_1 (n - j_1) ξ * state 2 z (z₁ + z₂ - z) ξ
  simp only [← smul_eq_mul (beamSplitter ..), ← Φ.map_smul, ← map_sum Φ]
  --> ⊢ … = Φ (∑ x ∈ range (z₁ + z₂ + 1), beamSplitter c s (z₁ + z₂) z₁ x • ∑ x_1 ∈ range (n + 1), beamSplitter c s n j x_1 • ∑ x_2 ∈ range (n + 1), beamSplitter c s n i x_2 • fun ξ => state 0 x_2 (n - x_2) ξ * state 1 x_1 (n - x_1) ξ * state 2 x (z₁ + z₂ - x) ξ)
  refine congrArg Φ (funext fun ξ => ?_)
  --> ξ : Space × Space
  --> ⊢ state 0 i (n - i) (mix c s ξ) * state 1 j (n - j) (mix c s ξ) * state 2 z₁ z₂ (mix c s ξ) = (∑ x ∈ range (z₁ + z₂ + 1), beamSplitter c s (z₁ + z₂) z₁ x • ∑ x_1 ∈ range (n + 1), beamSplitter c s n j x_1 • ∑ x_2 ∈ range (n + 1), beamSplitter c s n i x_2 • fun ξ => state 0 x_2 (n - x_2) ξ * state 1 x_1 (n - x_1) ξ * state 2 x (z₁ + z₂ - x) ξ) ξ
  simp only [state, mix, map_add, map_sub, map_smul, numberState_mix, Nat.add_sub_cancel' hi,
    Nat.add_sub_cancel' hj, Finset.sum_apply, Pi.smul_apply, mul_sum, sum_mul, smul_sum]
  congr! 3
  --> a✝² : x✝² ∈ range (z₁ + z₂ + 1);  a✝¹ : x✝¹ ∈ range (n + 1);  a✝ : x✝ ∈ range (n + 1)  ⊢ (long)
  simp only [real_smul]
  ring

end Jellium.Oscillator

end

end Jellium.Math.Invariants.Mixing

section Jellium.Math.Invariants.Waves

/-!
# Polynomials times the Gaussian

A *wave* of degree `d` is a polynomial of at most that degree, times the oscillator's ground state.
It is a combination of the orbitals up to that degree. Such a function can't vary fast, so its norm
bounds its values. We need this because a product of kernels in one channel is a wave in the
transfers of the other two.

* `IsWave.mul`: products of waves are waves, after a rescaling.
* `IsWave.eq_sum`: the expansion in orbitals.
* `IsWave.integral_sq` and `IsWave.average_sq`: Parseval's identity, in space and on a sphere.
-/

open Finset MeasureTheory
open scoped RealInnerProductSpace Shortcuts

noncomputable section

namespace Jellium.Oscillator

variable {d d' n l : ℕ} {m : ℤ} {f g : Space → ℝ}

/-! ### Polynomials -/

/-- The polynomials of degree at most `d`. The powers of affine functions span them. -/
def polynomials (d : ℕ) : Submodule ℝ (Space → ℝ) :=
  .span ℝ (.range fun φ : Space →ᵃ[ℝ] ℝ => ⇑φ ^ d)

theorem pow_mem_polynomials (φ : Space →ᵃ[ℝ] ℝ) (d : ℕ) : ⇑φ ^ d ∈ polynomials d :=
  Submodule.subset_span ⟨φ, rfl⟩

/-- A linear map takes all polynomials into a subspace if it takes the powers of affine functions
there. -/
theorem map_mem_of_pow {S : Submodule ℝ (Space → ℝ)} (L : Module.End ℝ (Space → ℝ))
    (hf : f ∈ polynomials d) (h : ∀ φ : Space →ᵃ[ℝ] ℝ, L (⇑φ ^ d) ∈ S) : L f ∈ S :=
  (L.map_span_le _ S).2 (Set.forall_mem_range.2 h) (Submodule.mem_map_of_mem hf)

/-- Degrees add, because a product of two powers is a coefficient of `(t • φ + ψ) ^ (d + d')`. -/
theorem mul_mem_polynomials (hf : f ∈ polynomials d) (hg : g ∈ polynomials d') :
    f * g ∈ polynomials (d + d') := by
  refine map_mem_of_pow (.mulRight ℝ g) hf
    fun φ => map_mem_of_pow (.mulLeft ℝ (⇑φ ^ d)) hg fun ψ => ?_
  --> φ ψ : Space →ᵃ[ℝ] ℝ  ⊢ (LinearMap.mulLeft ℝ (⇑φ ^ d)) (⇑ψ ^ d') ∈ polynomials (d + d')
  have := mem_of_forall_sum_smul_mem (S := polynomials (d + d')) (n := d + d' + 1) (k := d)
    (c := fun k => ((d + d').choose k : ℝ) • (⇑φ ^ k * ⇑ψ ^ (d + d' - k))) (fun t => ?_) (by omega)
  --> this : ↑((d + d').choose d) • (⇑φ ^ d * ⇑ψ ^ (d + d' - d)) ∈ polynomials (d + d')
  · rwa [Submodule.smul_mem_iff _ (by simp [Nat.choose_eq_zero_iff]),
      Nat.add_sub_cancel_left] at this
  --> t : ℝ
  --> ⊢ ∑ k ∈ range (d + d' + 1), t ^ k • ↑((d + d').choose k) • (⇑φ ^ k * ⇑ψ ^ (d + d' - k)) ∈ polynomials (d + d')
  convert pow_mem_polynomials (t • φ + ψ) (d + d') using 1
  --> ⊢ … = ⇑(t • φ + ψ) ^ (d + d')
  ext x
  --> x : Space  ⊢ (∑ k ∈ range (d + d' + 1), …) x = (⇑(t • φ + ψ) ^ (d + d')) x
  simpa [add_pow] using sum_congr rfl fun k _ => by ring

theorem const_mem_polynomials (c : ℝ) (d : ℕ) : (fun _ => c) ∈ polynomials d := by
  convert Submodule.smul_mem _ c (pow_mem_polynomials (.const ℝ Space 1) d)
  --> x✝ : Space  ⊢ c = (c • ⇑(AffineMap.const ℝ Space 1) ^ d) x✝
  simp

theorem polynomials_mono (h : d ≤ d') : polynomials d ≤ polynomials d' := fun f hf => by
  --> ⊢ f ∈ polynomials d'
  simpa [h, Pi.mul_def] using mul_mem_polynomials hf (const_mem_polynomials 1 (d' - d))

theorem comp_mem_polynomials (hf : f ∈ polynomials d) (A : Space →ᵃ[ℝ] Space) :
    f ∘ A ∈ polynomials d :=
  map_mem_of_pow (.funLeft ℝ ℝ A) hf fun φ => pow_mem_polynomials (φ.comp A) d

/-- The real part of a complex polynomial is a real one, of no higher degree. -/
theorem re_value_mem {p : Poly} (hp : p.IsHomogeneous d) (c : ℂ) :
    (fun x => (c * value x p).re) ∈ polynomials d := by
  induction d generalizing p c with
  | zero =>
    --> hp : MvPolynomial.IsHomogeneous p 0  ⊢ (fun x => (c * (value x) p).re) ∈ polynomials 0
    obtain ⟨r, rfl⟩ := eq_C_of_isHomogeneous hp
    --> r : ℝ;  hp : MvPolynomial.IsHomogeneous (r • 1) 0
    --> ⊢ (fun x => (c * (value x) (r • 1)).re) ∈ polynomials 0
    simpa using const_mem_polynomials _ 0
  | succ d ih =>
    -- By Euler's identity, `p` is a sum of variables times polynomials of a lower degree.
    --> ih : ∀ {p : Poly}, MvPolynomial.IsHomogeneous p d → ∀ (c : ℂ), (fun x => (c * (value x) p).re) ∈ polynomials d
    --> hp : MvPolynomial.IsHomogeneous p (d + 1)  ⊢ (fun x => (c * (value x) p).re) ∈ polynomials (d + 1)
    have term (i c) (φ : ℂ →L[ℝ] ℝ) := mul_mem_polynomials (ih (hp.pderiv (i := i)) c)
      (pow_mem_polynomials (φ.comp (components i)).toLinearMap.toAffineMap 1)
    --> term : ∀ (i : Fin 3) (c : ℂ) (φ : ℂ →L[ℝ] ℝ), (fun x => (c * (value x) ((MvPolynomial.pderiv i) p)).re) * ⇑(↑(φ ∘SL components i)).toAffineMap ^ 1 ∈ polynomials (d + 1)
    rw [← Submodule.smul_mem_iff _ (Nat.cast_add_one_ne_zero (R := ℝ) d)]
    --> ⊢ ((↑d + 1) • fun x => (c * (value x) p).re) ∈ polynomials (d + 1)
    convert sum_mem (t := univ) fun i _ =>
      add_mem (term i c Complex.reCLM) (term i (.I * c) Complex.imCLM) using 1
    --> ⊢ … = ∑ c_1, ((fun x => (c * (value x) ((MvPolynomial.pderiv c_1) p)).re) * ⇑(↑(Complex.reCLM ∘SL components c_1)).toAffineMap ^ 1 + (fun x => (Complex.I * c * (value x) ((MvPolynomial.pderiv c_1) p)).re) * ⇑(↑(Complex.imCLM ∘SL components c_1)).toAffineMap ^ 1)
    ext x
    --> x : Space  ⊢ … x = (∑ c_1, …) x
    have := congr((c * value x $hp.sum_X_mul_pderiv).re)
    --> this : (c * (value x) (∑ i, MvPolynomial.X i * (MvPolynomial.pderiv i) p)).re = (c * (value x) ((d + 1) • p)).re
    simp [Fin.sum_univ_three] at this ⊢
    linear_combination -this

/-! ### Waves -/

/-- `f` is a polynomial of degree at most `d`, times the ground state. -/
def IsWave (d : ℕ) (f : Space → ℝ) : Prop := (fun x => f x / gauss (‖x‖ ^ 2)) ∈ polynomials d

theorem IsWave.sum {ι : Type*} {s : Finset ι} {f : ι → Space → ℝ} (c : ι → ℝ)
    (h : ∀ i ∈ s, IsWave d (f i)) : IsWave d fun x => ∑ i ∈ s, c i * f i x := by
  unfold IsWave
  --> ⊢ (fun x => (fun x => ∑ i ∈ s, c i * f i x) x / gauss (‖x‖ ^ 2)) ∈ polynomials d
  convert Submodule.sum_smul_mem _ c h
  --> x✝ : Space
  --> ⊢ (fun x => ∑ i ∈ s, c i * f i x) x✝ / gauss (‖x✝‖ ^ 2) = (∑ i ∈ s, c i • fun x => f i x / gauss (‖x‖ ^ 2)) x✝
  simp [sum_div, mul_div_assoc]

theorem isWave_orbital (h : 2 * n + l ≤ d) (m : ℤ) : IsWave d (orbital n l m) := by
  unfold IsWave
  --> ⊢ (fun x => orbital n l m x / gauss (‖x‖ ^ 2)) ∈ polynomials d
  convert Submodule.sum_smul_mem (t := range (n + 1)) _ (laguerre n l) fun k hk =>
      polynomials_mono (d' := d) (by grind) (re_value_mem
        ((isHomogeneous_lengthSq.pow k).mul (isHarmonic_solidHarmonic l m).isHomogeneous) (1 - .I))
    with x
  --> x : Space
  --> ⊢ orbital n l m x / gauss (‖x‖ ^ 2) = (∑ i ∈ range (n + 1), laguerre n l i • fun x => ((1 - Complex.I) * (value x) (lengthSq ^ i * solidHarmonic l m)).re) x
  rw [orbital, profile, mul_right_comm, mul_div_cancel_right₀ _ (gauss_pos _).ne']
  --> ⊢ polynomial n (laguerre n l) (‖x‖ ^ 2) * harmonic l m x = …
  simp [← Complex.ofReal_pow, polynomial, sum_mul, harmonic, mul_assoc, ← mul_add]

/-- The product of two waves along affine maps that share the Gaussian between them. -/
theorem IsWave.mul (hf : IsWave d f) (hg : IsWave d' g) (A B : Space →ᵃ[ℝ] Space) {c : ℝ}
    (h : ∀ x, ‖A x‖ ^ 2 + ‖B x‖ ^ 2 = c + ‖x‖ ^ 2) :
    IsWave (d + d') fun x => f (A x) * g (B x) := by
  unfold IsWave
  --> ⊢ (fun x => (fun x => f (A x) * g (B x)) x / gauss (‖x‖ ^ 2)) ∈ polynomials (d + d')
  convert Submodule.smul_mem _ (gauss c)
    (mul_mem_polynomials (comp_mem_polynomials hf A) (comp_mem_polynomials hg B)) with x
  --> x : Space
  --> ⊢ … = (gauss c • ((fun x => f x / gauss (‖x‖ ^ 2)) ∘ ⇑A * (fun x => g x / gauss (‖x‖ ^ 2)) ∘ ⇑B)) x
  simp only [Pi.smul_apply, Pi.mul_apply, Function.comp, smul_eq_mul]
  --> ⊢ f (A x) * g (B x) / gauss (‖x‖ ^ 2) = gauss c * (f (A x) / gauss (‖A x‖ ^ 2) * (g (B x) / gauss (‖B x‖ ^ 2)))
  rw [div_mul_div_comm, gauss_mul_gauss, h, ← gauss_mul_gauss, ← mul_div_assoc,
    mul_div_mul_left _ _ (gauss_pos c).ne']

/-! ### Their expansion in orbitals -/

/-- The coefficient of an orbital. -/
def overlapWith (f : Space → ℝ) (n l : ℕ) (m : ℤ) : ℝ := ∫ x, f x * orbital n l m x

/-- The coefficient of a harmonic on the sphere of radius `r`. -/
def multipole (f : Space → ℝ) (l : ℕ) (m : ℤ) (r : ℝ) : ℝ :=
  ∫ u, f (r • u) * harmonic l m u ∂directions

/-- The numbers of radial nodes that keep the degree at most `d`. -/
abbrev radialIndices (d l : ℕ) : Finset ℕ := range ((d + 1 + 1 - l) / 2)

theorem orbital_smul (n l : ℕ) (m : ℤ) (r : ℝ) {u : Space} (hu : ‖u‖ = 1) :
    orbital n l m (r • u) = radial n l r * harmonic l m u := by
  simp [orbital, radial, harmonic_smul, norm_smul, hu]
  --> ⊢ profile n l (r ^ 2) * (r ^ l * harmonic l m u) = r ^ l * profile n l (r ^ 2) * harmonic l m u
  ring

theorem radial_neg (n l : ℕ) (r : ℝ) : radial n l (-r) = (-1) ^ l * radial n l r := by
  rw [radial, neg_sq, neg_pow, mul_assoc, radial]

theorem hasIntegral_radial_mul (n k l : ℕ) :
    HasIntegral (fun x : Space => radial n l ‖x‖ * radial k l ‖x‖) (if n = k then 1 else 0) :=
  have decays (n) : Decays fun x : Space => radial n l ‖x‖ :=
    (decays_profile n l).poly_mul (D := 1) (n := l) fun x => by simp; gcongr; /-> ⊢ ‖x‖ ≤ 1 + ‖x‖ -/ simp
  ⟨((decays n).mul (decays k)).integrable, integral_radial_mul ..⟩

/-- The combinations of the orbitals up to the degree `d`. -/
def orbitalSpan (d : ℕ) : Submodule ℝ (Space → ℝ) :=
  .span ℝ {g | ∃ n l, ∃ m ∈ helicities l, 2 * n + l ≤ d ∧ g = orbital n l m}

/-- A power of any component, times the Gaussian, is a combination of orbitals of no higher
degree. -/
theorem inner_pow_mem_orbitalSpan (h : d' ≤ d) (y : Space) :
    (fun x => ⟪y, x⟫ ^ d' * gauss (‖x‖ ^ 2)) ∈ orbitalSpan d := by
  -- A power of the squared length is a combination of Laguerre's polynomials.
  have base (n l m) (hm : m ∈ helicities l) (le : 2 * n + l ≤ d) :
      (fun x => (‖x‖ ^ 2) ^ n * gauss (‖x‖ ^ 2) * harmonic l m x) ∈ orbitalSpan d := by
    convert (orbitalSpan d).sum_smul_mem (t := range (n + 1))
      (fun j => monicLaguerreCoeff l 1 n j * √(radialNorm j l))
      fun j hj => Submodule.subset_span ⟨j, l, m, hm, by grind, rfl⟩ with x
    --> x : Space
    --> ⊢ … = (∑ i ∈ range (n + 1), (monicLaguerreCoeff l 1 n i * √(radialNorm i l)) • orbital i l m) x
    rw [← monicLaguerre_variance_zero l, ← neg_add_cancel 1, monicLaguerre_add, sum_mul,
      sum_mul, Finset.sum_apply]
    --> ⊢ ∑ i ∈ range (n + 1), monicLaguerreCoeff l 1 n i * monicLaguerre l (-1) i (‖x‖ ^ 2) * gauss (‖x‖ ^ 2) * harmonic l m x = ∑ c ∈ range (n + 1), ((monicLaguerreCoeff l 1 n c * √(radialNorm c l)) • orbital c l m) x
    refine sum_congr rfl fun j _ => ?_
    --> j : ℕ;  x✝ : j ∈ range (n + 1)
    --> ⊢ monicLaguerreCoeff l 1 n j * monicLaguerre l (-1) j (‖x‖ ^ 2) * gauss (‖x‖ ^ 2) * harmonic l m x = ((monicLaguerreCoeff l 1 n j * √(radialNorm j l)) • orbital j l m) x
    have := radialNorm_pos j l
    --> this : 0 < radialNorm j l
    rw [Pi.smul_apply, smul_eq_mul, orbital, profile_eq]
    --> ⊢ … = monicLaguerreCoeff l 1 n j * √(radialNorm j l) * (monicLaguerre l (-1) j (‖x‖ ^ 2) / √(radialNorm j l) * gauss (‖x‖ ^ 2) * harmonic l m x)
    field_simp
  -- A power of a component is a combination of harmonics, times such powers.
  convert Submodule.sum_smul_mem _ (t := range (d' / 2 + 1))
    (fun n => d'.factorial / radialNorm n (d' - 2 * n) * (‖y‖ ^ 2) ^ n) fun n hn =>
      Submodule.sum_smul_mem _ (harmonic (d' - 2 * n) · y)
        fun m hm => base n (d' - 2 * n) m hm (by grind) with x
  --> x : Space
  --> ⊢ ⟪y, x⟫ ^ d' * gauss (‖x‖ ^ 2) = (∑ i ∈ range (d' / 2 + 1), (↑d'.factorial / radialNorm i (d' - 2 * i) * (‖y‖ ^ 2) ^ i) • ∑ i_1 ∈ helicities (d' - 2 * i), harmonic (d' - 2 * i) i_1 y • fun x => (‖x‖ ^ 2) ^ i * gauss (‖x‖ ^ 2) * harmonic (d' - 2 * i) i_1 x) x
  simp only [inner_pow_eq_sum, zonal, Finset.sum_apply, Pi.smul_apply, smul_eq_mul, mul_sum,
    sum_mul]
  exact sum_congr rfl fun _ _ => sum_congr rfl fun _ _ => by ring

namespace IsWave

variable (h : IsWave d f)
include h

/-- A wave is a combination of orbitals, by the binomial theorem. -/
theorem mem_span : f ∈ orbitalSpan d := by
  convert map_mem_of_pow (S := orbitalSpan d) (.mulRight ℝ (gauss <| ‖·‖ ^ 2)) h fun φ => ?_
  --> ⊢ f = (LinearMap.mulRight ℝ fun x => gauss (‖x‖ ^ 2)) fun x => f x / gauss (‖x‖ ^ 2)
  · exact funext fun x => (div_mul_cancel₀ _ (gauss_pos _).ne').symm
  --> φ : Space →ᵃ[ℝ] ℝ  ⊢ (LinearMap.mulRight ℝ fun x => gauss (‖x‖ ^ 2)) (⇑φ ^ d) ∈ orbitalSpan d
  convert Submodule.sum_smul_mem _ (fun k => φ 0 ^ (d - k) * d.choose k) fun k hk =>
    inner_pow_mem_orbitalSpan (mem_range_succ_iff (b := d).1 hk)
      ((InnerProductSpace.toDual ℝ Space).symm φ.linear.toContinuousLinearMap) using 1
  --> ⊢ … = ∑ i ∈ range d.succ, (φ 0 ^ (d - i) * ↑(d.choose i)) • fun x => ⟪(InnerProductSpace.toDual ℝ Space).symm (LinearMap.toContinuousLinearMap φ.linear), x⟫ ^ i * gauss (‖x‖ ^ 2)
  ext x
  --> x : Space  ⊢ … (⇑φ ^ d) x = (∑ i ∈ range d.succ, …) x
  simpa [congrFun φ.decomp x, add_pow, sum_mul] using sum_congr rfl fun k _ => by ring

theorem decays : Decays f := by
  refine Submodule.span_induction ?_ .zero (fun _ _ _ _ => .add)
    (fun c _ _ h => h.const_mul c) h.mem_span
  --> ⊢ ∀ x ∈ {g | ∃ n l, ∃ m ∈ helicities l, 2 * n + l ≤ d ∧ g = orbital n l m}, Decays x
  rintro _ ⟨n, l, m, -, -, rfl⟩
  --> n l : ℕ;  m : ℤ  ⊢ Decays (orbital n l m)
  exact decays_orbital n l m

/-- **The orbitals are complete.** -/
theorem eq_sum (x : Space) :
    f x = ∑ l ∈ range (d + 1), ∑ m ∈ helicities l, ∑ n ∈ radialIndices d l,
      overlapWith f n l m * orbital n l m x := by
  refine And.right (a := Decays f) ?_
  --> ⊢ Decays f ∧ …
  replace h := h.mem_span
  --> h : f ∈ orbitalSpan d
  induction h using Submodule.span_induction with
  | mem _ h =>
    --> h : x✝ ∈ {g | ∃ n l, ∃ m ∈ helicities l, 2 * n + l ≤ d ∧ g = orbital n l m}
    --> ⊢ Decays x✝ ∧ x✝ x = ∑ l ∈ range (d + 1), ∑ m ∈ helicities l, ∑ n ∈ radialIndices d l, overlapWith x✝ n l m * orbital n l m x
    obtain ⟨n, l, m, hm, le, rfl⟩ := h
    --> n l : ℕ;  m : ℤ;  hm : m ∈ helicities l;  le : 2 * n + l ≤ d
    --> ⊢ Decays (orbital n l m) ∧ orbital n l m x = ∑ l_1 ∈ range (d + 1), ∑ m_1 ∈ helicities l_1, ∑ n_1 ∈ radialIndices d l_1, overlapWith (orbital n l m) n_1 l_1 m_1 * orbital n_1 l_1 m_1 x
    rw [mem_helicities] at hm
    --> hm : m.natAbs ≤ l
    simp [decays_orbital, overlapWith, integral_orbital_mul hm, ite_and, hm,
      show l ≤ d ∧ n < (d + 1 + 1 - l) / 2 by omega]
  --> ⊢ Decays 0 ∧ 0 x = ∑ l ∈ range (d + 1), ∑ m ∈ helicities l, ∑ n ∈ radialIndices d l, overlapWith 0 n l m * orbital n l m x
  | zero => exact ⟨.zero, by simp [overlapWith]⟩
  | add f g _ _ hf hg =>
    --> g : Space → ℝ
    --> hx✝ : f ∈ Submodule.span ℝ {g | ∃ n l, ∃ m ∈ helicities l, 2 * n + l ≤ d ∧ g = orbital n l m}
    --> hy✝ : g ∈ Submodule.span ℝ {g | ∃ n l, ∃ m ∈ helicities l, 2 * n + l ≤ d ∧ g = orbital n l m}
    --> hf : Decays f ∧ f x = ∑ l ∈ range (d + 1), ∑ m ∈ helicities l, ∑ n ∈ radialIndices d l, overlapWith f n l m * orbital n l m x
    --> hg : Decays g ∧ g x = ∑ l ∈ range (d + 1), ∑ m ∈ helicities l, ∑ n ∈ radialIndices d l, overlapWith g n l m * orbital n l m x
    --> ⊢ Decays (f + g) ∧ (f + g) x = ∑ l ∈ range (d + 1), ∑ m ∈ helicities l, ∑ n ∈ radialIndices d l, overlapWith (f + g) n l m * orbital n l m x
    refine ⟨hf.1.add hg.1, (congrArg₂ (· + ·) hf.2 hg.2).trans ?_⟩
    --> ⊢ ∑ l ∈ range (d + 1), ∑ m ∈ helicities l, ∑ n ∈ radialIndices d l, overlapWith f n l m * orbital n l m x + ∑ l ∈ range (d + 1), ∑ m ∈ helicities l, ∑ n ∈ radialIndices d l, overlapWith g n l m * orbital n l m x = …
    simp only [overlapWith, Pi.add_apply, add_mul, sum_add_distrib,
      integral_add (hf.1.mul (decays_orbital ..)).hasIntegral.integrable
        (hg.1.mul (decays_orbital ..)).hasIntegral.integrable]
  | smul c f _ hf =>
    --> c : ℝ;  hx✝ : f ∈ Submodule.span ℝ {g | ∃ n l, ∃ m ∈ helicities l, 2 * n + l ≤ d ∧ g = orbital n l m}
    --> hf : Decays f ∧ f x = ∑ l ∈ range (d + 1), ∑ m ∈ helicities l, ∑ n ∈ radialIndices d l, overlapWith f n l m * orbital n l m x
    --> ⊢ Decays (c • f) ∧ (c • f) x = ∑ l ∈ range (d + 1), ∑ m ∈ helicities l, ∑ n ∈ radialIndices d l, overlapWith (c • f) n l m * orbital n l m x
    refine ⟨hf.1.const_mul c, (congrArg (c * ·) hf.2).trans ?_⟩
    --> ⊢ c * ∑ l ∈ range (d + 1), ∑ m ∈ helicities l, ∑ n ∈ radialIndices d l, overlapWith f n l m * orbital n l m x = …
    simp only [overlapWith, Pi.smul_apply, smul_eq_mul, mul_assoc, integral_const_mul, mul_sum]

/-- The integral of a wave against a bounded function needs only finitely many overlaps of that
function. -/
theorem integral_mul (hg : IsMultiplier g) :
    ∫ x, g x * f x = ∑ l ∈ range (d + 1), ∑ m ∈ helicities l, ∑ n ∈ radialIndices d l,
      overlapWith f n l m * overlapWith g n l m := by
  simp only [h.eq_sum, mul_sum, mul_left_comm (g _)]
  --> ⊢ ∫ (x : Space), ∑ x_1 ∈ range (d + 1), ∑ x_2 ∈ helicities x_1, ∑ x_3 ∈ radialIndices d x_1, overlapWith f x_3 x_1 x_2 * (g x * orbital x_3 x_1 x_2 x) = …
  exact HasIntegral.eq <| .sum fun _ _ =>
    .sum fun _ _ => .sum fun _ _ => (hg.mul (decays_orbital ..)).hasIntegral.const_mul _

/-- **Parseval's identity.** -/
theorem integral_sq : ∫ x, f x ^ 2 =
    ∑ l ∈ range (d + 1), ∑ m ∈ helicities l, ∑ n ∈ radialIndices d l, overlapWith f n l m ^ 2 := by
  simpa only [sq] using h.integral_mul h.decays.isMultiplier

theorem average_mul (hg : Continuous g) (r : ℝ) :
    ∫ u, f (r • u) * g u ∂directions = ∑ l ∈ range (d + 1), ∑ m ∈ helicities l,
      (∑ n ∈ radialIndices d l, overlapWith f n l m * radial n l r) *
        ∫ u, g u * harmonic l m u ∂directions := by
  simp (disch := fun_prop) only [← integral_const_mul, ← average_sum]
  --> ⊢ … = ∫ (u : Space), ∑ i ∈ range (d + 1), ∑ i_1 ∈ helicities i, (∑ n ∈ radialIndices d i, overlapWith f n i i_1 * radial n i r) * (g u * harmonic i i_1 u) ∂directions
  refine average_congr fun u hu => ?_
  --> u : Space;  hu : ‖u‖ = 1  ⊢ f (r • u) * g u = …
  simp only [h.eq_sum, orbital_smul _ _ _ _ hu, sum_mul, mul_assoc, mul_comm (g u)]

/-- Each multipole is a finite sum of radial functions. -/
theorem multipole_eq (hm : m ∈ helicities l) (r : ℝ) :
    multipole f l m r = ∑ n ∈ radialIndices d l, overlapWith f n l m * radial n l r := by
  rw [mem_helicities] at hm
  --> hm : m.natAbs ≤ l
  rw [multipole, h.average_mul (by fun_prop)]
  --> ⊢ ∑ l_1 ∈ range (d + 1), ∑ m_1 ∈ helicities l_1, (∑ n ∈ radialIndices d l_1, overlapWith f n l_1 m_1 * radial n l_1 r) * ∫ (u : Space), harmonic l m u * harmonic l_1 m_1 u ∂directions = …
  simp [average_harmonic_mul hm, ite_and, hm]
  --> ⊢ d < l → 0 = ∑ n ∈ radialIndices d l, overlapWith f n l m * radial n l r
  exact fun _ => (sum_eq_zero (by grind)).symm

/-- A coefficient is a radial integral of its multipole. -/
theorem overlapWith_eq (hm : m ∈ helicities l) (hn : n ∈ radialIndices d l) :
    overlapWith f n l m = ∫ x : Space, multipole f l m ‖x‖ * radial n l ‖x‖ := by
  have := HasIntegral.sum (s := radialIndices d l) fun k _ =>
    (hasIntegral_radial_mul k n l).const_mul (overlapWith f k l m)
  --> this : HasIntegral (fun x => ∑ i ∈ radialIndices d l, overlapWith f i l m * (radial i l ‖x‖ * radial n l ‖x‖)) (∑ i ∈ radialIndices d l, overlapWith f i l m * if i = n then 1 else 0)
  simpa [← mul_assoc, ← sum_mul, ← h.multipole_eq hm, hn] using this.eq.symm

/-- Parseval's identity on a sphere. -/
theorem average_sq (r : ℝ) :
    ∫ u, f (r • u) ^ 2 ∂directions =
      ∑ l ∈ range (d + 1), ∑ m ∈ helicities l, multipole f l m r ^ 2 := by
  simp only [sq]
  --> ⊢ ∫ (u : Space), f (r • u) * f (r • u) ∂directions = ∑ x ∈ range (d + 1), ∑ x_1 ∈ helicities x, multipole f x x_1 r * multipole f x x_1 r
  rw [h.average_mul (by simp only [h.eq_sum]; /-> ⊢ Continuous fun u => ∑ l ∈ range (d + 1), ∑ m ∈ helicities l, ∑ n ∈ radialIndices d l, overlapWith f n l m * orbital n l m (r • u) -/ fun_prop)]
  --> ⊢ ∑ l ∈ range (d + 1), ∑ m ∈ helicities l, (∑ n ∈ radialIndices d l, overlapWith f n l m * radial n l r) * ∫ (u : Space), f (r • u) * harmonic l m u ∂directions = …
  exact sum_congr rfl fun l _ => sum_congr rfl fun m hm => by rw [← h.multipole_eq hm, multipole]

/-- **Nikolskii's inequality** at the centre: the norm of a wave bounds its value there. -/
theorem sq_zero_le : f 0 ^ 2 ≤ (∑ n ∈ radialIndices d 0, radial n 0 0 ^ 2) * ∫ x, f x ^ 2 := by
  rw [show f 0 = multipole f 0 0 0 by simp [multipole], h.multipole_eq (by simp), h.integral_sq,
    sum_range_succ', helicities_zero, sum_singleton, mul_comm]
  --> ⊢ (∑ n ∈ radialIndices d 0, overlapWith f n 0 0 * radial n 0 0) ^ 2 ≤ (∑ k ∈ range d, ∑ m ∈ helicities (k + 1), ∑ n ∈ radialIndices d (k + 1), overlapWith f n (k + 1) m ^ 2 + ∑ n ∈ radialIndices d 0, overlapWith f n 0 0 ^ 2) * ∑ n ∈ radialIndices d 0, radial n 0 0 ^ 2
  grw [sum_mul_sq_le_sq_mul_sq,
    ← le_add_of_nonneg_left (a := ∑ n ∈ radialIndices d 0, _) (by positivity)]

end IsWave

end Jellium.Oscillator

end

end Jellium.Math.Invariants.Waves

section Jellium.Math.Invariants.Products

/-!
# Products of two orbitals

At the rescaled point `x / √2`, the product of two orbitals is again a combination of orbitals, and
Gaunt's coefficients give its multipoles. So the matrix of any weight, however rough, depends on
finitely many of its overlaps. If the weight is axial, then the matrix conserves the helicity.

Our weight will be the propagator of the cubic square. It is radial around a point that moves with
the transfer, so it is axial.

* `gaunt_thirdDegree` and `radial_mul_radial` expand the angular and the radial part of a product.
* `IsAxialWeight.abs_rule_sub_le` and `IsWave.integral_sq_le` say when a quadrature rule may replace
  a radial integral. They ask only for what the checker can test, so they need no theory of Gauss's
  rule.
-/

open Finset MeasureTheory Nat
open scoped Shortcuts

noncomputable section

namespace Jellium.Oscillator

variable {l l₁ l₂ d : ℕ} {b c : Subshell} {f w : Space → ℝ}

/-! ### Gaunt's coefficients -/

/-- The share of the harmonic `l₁ + l₂ - 2 n` in a product of opposite helicities. -/
def productShare (l₁ l₂ n m : ℕ) : ℝ :=
  ∑ a ∈ range ((l₁ - m) / 2 + 1), solidCoeff m (l₁ - m) a *
    ∑ b ∈ range ((l₂ - m) / 2 + 1), solidCoeff m (l₂ - m) b *
      (√((m + (a + b))! * (m + (a + b))! * (l₁ + l₂ - 2 * (m + (a + b)))!) *
        bracket 0 (l₁ + l₂) n (m + (a + b)) / √(radialNorm n (l₁ + l₂ - 2 * n)))

/-- The product of two solid harmonics of opposite helicities, in terms of axial ones. -/
theorem solidHarmonic_mul_solidHarmonic {m : ℕ} (h₁ : m ≤ l₁) (h₂ : m ≤ l₂) :
    solidHarmonic l₁ m * solidHarmonic l₂ (-m) =
      ∑ n ∈ range ((l₁ + l₂) / 2 + 1),
        productShare l₁ l₂ n m • (lengthSq ^ n * solidHarmonic (l₁ + l₂ - 2 * n) 0) := by
  have first := solidHarmonic_eq_sum m (l₁ - m)
  --> first : solidHarmonic ((↑m).natAbs + (l₁ - m)) ↑m = ∑ a ∈ range ((l₁ - m) / 2 + 1), solidCoeff (↑m).natAbs (l₁ - m) a • helicityMonomial (↑m) a (l₁ - m - 2 * a)
  have second := solidHarmonic_eq_sum (-m) (l₂ - m)
  --> second : solidHarmonic ((-↑m).natAbs + (l₂ - m)) (-↑m) = ∑ a ∈ range ((l₂ - m) / 2 + 1), solidCoeff (-↑m).natAbs (l₂ - m) a • helicityMonomial (-↑m) a (l₂ - m - 2 * a)
  simp only [Int.natAbs_neg, Int.natAbs_natCast, Nat.add_sub_cancel', h₁, h₂] at first second
  --> first : solidHarmonic l₁ ↑m = ∑ x ∈ range ((l₁ - m) / 2 + 1), solidCoeff m (l₁ - m) x • helicityMonomial (↑m) x (l₁ - m - 2 * x)
  --> second : solidHarmonic l₂ (-↑m) = ∑ x ∈ range ((l₂ - m) / 2 + 1), solidCoeff m (l₂ - m) x • helicityMonomial (-↑m) x (l₂ - m - 2 * x)
  rw [first, second, sum_mul_sum]
  --> ⊢ ∑ i ∈ range ((l₁ - m) / 2 + 1), ∑ j ∈ range ((l₂ - m) / 2 + 1), solidCoeff m (l₁ - m) i • helicityMonomial (↑m) i (l₁ - m - 2 * i) * solidCoeff m (l₂ - m) j • helicityMonomial (-↑m) j (l₂ - m - 2 * j) = …
  simp only [productShare, mul_sum, sum_smul]
  --> ⊢ … = ∑ x ∈ range ((l₁ + l₂) / 2 + 1), ∑ x_1 ∈ range ((l₁ - m) / 2 + 1), ∑ i ∈ range ((l₂ - m) / 2 + 1), (solidCoeff m (l₁ - m) x_1 * (solidCoeff m (l₂ - m) i * (√(↑(m + (x_1 + i))! * ↑(m + (x_1 + i))! * ↑(l₁ + l₂ - 2 * (m + (x_1 + i)))!) * bracket 0 (l₁ + l₂) x (m + (x_1 + i)) / √(radialNorm x (l₁ + l₂ - 2 * x))))) • (lengthSq ^ x * solidHarmonic (l₁ + l₂ - 2 * x) 0)
  refine .trans (sum_congr rfl fun a ha => sum_congr rfl fun b hb => ?_) sum_comm_cycle
  --> a : ℕ;  ha : a ∈ range ((l₁ - m) / 2 + 1);  b : ℕ;  hb : b ∈ range ((l₂ - m) / 2 + 1)  ⊢ (long)
  rw [mem_range] at ha hb
  --> ha : a < (l₁ - m) / 2 + 1;  hb : b < (l₂ - m) / 2 + 1  ⊢ (long)
  have := cylindrical_eq_sum 0 (e := l₁ + l₂) (a := m + (a + b)) (by omega)
  --> this : cylindrical 0 (m + (a + b)) (l₁ + l₂ - 2 * (m + (a + b))) = ∑ n ∈ range ((l₁ + l₂) / 2 + 1), bracket (Int.natAbs 0) (l₁ + l₂) n (m + (a + b)) • spherical 0 n (Int.natAbs 0 + (l₁ + l₂ - 2 * n))
  --> ⊢ (long)
  rw [cylindrical_eq, inv_smul_eq_iff₀ (by positivity)] at this
  --> this : helicityMonomial 0 (m + (a + b)) (l₁ + l₂ - 2 * (m + (a + b))) = √(↑(Int.natAbs 0 + (m + (a + b)))! * ↑(m + (a + b))! * ↑(l₁ + l₂ - 2 * (m + (a + b)))!) • …
  --> ⊢ (long)
  simp only [Int.natAbs_zero, zero_add, spherical] at this
  --> this : … = √(↑(m + (a + b))! * ↑(m + (a + b))! * ↑(l₁ + l₂ - 2 * (m + (a + b)))!) • ∑ x ∈ range ((l₁ + l₂) / 2 + 1), bracket 0 (l₁ + l₂) x (m + (a + b)) • (√(radialNorm x (l₁ + l₂ - 2 * x)))⁻¹ • (lengthSq ^ x * solidHarmonic (l₁ + l₂ - 2 * x) 0)
  --> ⊢ (long)
  simp only [smul_mul_smul_comm, div_eq_mul_inv, mul_smul, ← smul_sum, ← this]
  --> ⊢ solidCoeff m (l₁ - m) a • solidCoeff m (l₂ - m) b • (helicityMonomial (↑m) a (l₁ - m - 2 * a) * helicityMonomial (-↑m) b (l₂ - m - 2 * b)) = solidCoeff m (l₁ - m) a • solidCoeff m (l₂ - m) b • helicityMonomial 0 (m + (a + b)) (l₁ + l₂ - 2 * (m + (a + b)))
  rw [show l₁ + l₂ - 2 * (m + (a + b)) = l₁ - m - 2 * a + (l₂ - m - 2 * b) by omega]
  --> ⊢ … = solidCoeff m (l₁ - m) a • solidCoeff m (l₂ - m) b • helicityMonomial 0 (m + (a + b)) (l₁ - m - 2 * a + (l₂ - m - 2 * b))
  congr 2
  --> ⊢ helicityMonomial (↑m) a (l₁ - m - 2 * a) * helicityMonomial (-↑m) b (l₂ - m - 2 * b) = helicityMonomial 0 (m + (a + b)) (l₁ - m - 2 * a + (l₂ - m - 2 * b))
  simp [helicityMonomial]
  --> ⊢ MvPolynomial.X 0 ^ (m + a) * MvPolynomial.X 1 ^ a * MvPolynomial.X 2 ^ (l₁ - m - 2 * a) * (MvPolynomial.X 0 ^ b * MvPolynomial.X 1 ^ (m + b) * MvPolynomial.X 2 ^ (l₂ - m - 2 * b)) = MvPolynomial.X 0 ^ (m + (a + b)) * MvPolynomial.X 1 ^ (m + (a + b)) * MvPolynomial.X 2 ^ (l₁ - m - 2 * a + (l₂ - m - 2 * b))
  ring

/-- The coefficients in `solidHarmonic_mul_solidHarmonic` are Gaunt's integrals, averaged over the
sign of the helicity. -/
theorem gaunt_add_gaunt {M : ℤ} (hM : M.natAbs ≤ l) (m : ℕ) (h₁ : m ≤ l₁) (h₂ : m ≤ l₂) :
    (gaunt l l₁ l₂ M m m + gaunt l l₁ l₂ M (-m) (-m)) / 2 =
      ∑ n ∈ range ((l₁ + l₂) / 2 + 1),
        productShare l₁ l₂ n m * if l = l₁ + l₂ - 2 * n ∧ M = 0 then 1 else 0 := by
  rw [gaunt, gaunt, ← integral_add integrable_directions integrable_directions, ← integral_div]
  --> ⊢ ∫ (a : Space), (harmonic l M a * harmonic l₁ (↑m) a * harmonic l₂ (↑m) a + harmonic l M a * harmonic l₁ (-↑m) a * harmonic l₂ (-↑m) a) / 2 ∂directions = …
  simp (disch := fun_prop) only [← average_harmonic_mul hM, ← integral_const_mul, ← average_sum]
  --> ⊢ … = ∫ (u : Space), ∑ i ∈ range ((l₁ + l₂) / 2 + 1), productShare l₁ l₂ i m * (harmonic l M u * harmonic (l₁ + l₂ - 2 * i) 0 u) ∂directions
  refine average_congr fun u hu => ?_
  --> u : Space;  hu : ‖u‖ = 1
  --> ⊢ (harmonic l M u * harmonic l₁ (↑m) u * harmonic l₂ (↑m) u + harmonic l M u * harmonic l₁ (-↑m) u * harmonic l₂ (-↑m) u) / 2 = …
  have real (l) : (value u (solidHarmonic l 0)).re = harmonic l 0 u := by
    simpa using re_value_mul l 0 0 u u
  rw [mul_assoc, mul_assoc, ← mul_add, mul_div_assoc, ← re_value_mul, ← map_mul,
    solidHarmonic_mul_solidHarmonic h₁ h₂]
  --> ⊢ harmonic l M u * ((value u) (∑ n ∈ range ((l₁ + l₂) / 2 + 1), productShare l₁ l₂ n m • (lengthSq ^ n * solidHarmonic (l₁ + l₂ - 2 * n) 0))).re = …
  simp [hu, real, mul_sum, mul_left_comm]

theorem gaunt_eq_sum {m : ℕ} (h₁ : m ≤ l₁) (h₂ : m ≤ l₂) (l : ℕ) : gaunt l l₁ l₂ 0 m m =
    ∑ n ∈ range ((l₁ + l₂) / 2 + 1), if l = l₁ + l₂ - 2 * n then productShare l₁ l₂ n m else 0 := by
  simpa [gaunt_axial _ _ _ (-m)] using gaunt_add_gaunt (l := l) (M := 0) (by simp) m h₁ h₂

/-- A closed formula for Gaunt's coefficients with one helicity zero. -/
theorem gaunt_thirdDegree {i m : ℕ} (h : max i m ≤ min l₁ l₂) :
    gaunt (thirdDegree l₁ l₂ i) l₁ l₂ 0 m m = productShare l₁ l₂ (min l₁ l₂ - i) m := by
  rw [gaunt_eq_sum (by omega) (by omega), thirdDegree]
  --> ⊢ (∑ n ∈ range ((l₁ + l₂) / 2 + 1), if max l₁ l₂ - min l₁ l₂ + 2 * i = l₁ + l₂ - 2 * n then productShare l₁ l₂ n m else 0) = …
  exact (sum_eq_single_of_mem _ (by grind) (by grind)).trans (ite_eq_left (by omega))

/-- Gaunt's coefficient vanishes unless the angular momenta form a triangle with an even sum. -/
theorem gaunt_eq_zero_of_not_isTriad (h : ¬IsTriad l l₁ l₂) (m : ℕ) : gaunt l l₁ l₂ 0 m m = 0 := by
  have far {l₁} (h : l + l₂ < l₁ ∨ l + l₁ < l₂) : gaunt l l₁ l₂ 0 m m = 0 := by
    clear * - h
    induction l using Nat.case_strong_induction_on generalizing l₁ with
    --> h : 0 + l₂ < l₁ ∨ 0 + l₁ < l₂  ⊢ gaunt 0 l₁ l₂ 0 ↑m ↑m = 0
    | hz => rw [gaunt_zero, ite_eq_right (by omega)]
    --> ih : ∀ m_1 ≤ l, ∀ {l₁ : ℕ}, m_1 + l₂ < l₁ ∨ m_1 + l₁ < l₂ → gaunt m_1 l₁ l₂ 0 ↑m ↑m = 0
    --> h : l + 1 + l₂ < l₁ ∨ l + 1 + l₁ < l₂  ⊢ gaunt (l + 1) l₁ l₂ 0 ↑m ↑m = 0
    | hi l ih => simp (disch := omega) [gaunt_succ, ih]
  by_contra ne
  --> ne : ¬gaunt l l₁ l₂ 0 ↑m ↑m = 0  ⊢ False
  have := mt far ne
  --> this : ¬(l + l₂ < l₁ ∨ l + l₁ < l₂)
  have := mt gaunt_eq_zero ne
  --> this : ¬(l < Int.natAbs 0 ∨ l₁ < (↑m).natAbs ∨ l₂ < (↑m).natAbs)
  exact ne ((gaunt_eq_sum (by omega) (by omega) l).trans
    (sum_eq_zero fun n hn => ite_eq_right (by rw [mem_range] at hn; /-> n : ℕ;  hn : n < (l₁ + l₂) / 2 + 1  ⊢ ¬l = l₁ + l₂ - 2 * n -/ omega)))

/-- With both signs of the helicity, only axial harmonics appear. -/
theorem sum_mul_gaunt {M : ℤ} (hM : M ∈ helicities l) (X : ℕ → ℝ) :
    ∑ m ∈ helicities (min l₁ l₂), X m.natAbs * gaunt l l₁ l₂ M m m =
      if M = 0 then ∑ m ∈ range (min l₁ l₂ + 1), degeneracy m * (gaunt l l₁ l₂ 0 m m * X m)
      else 0 := by
  split_ifs with h
  --> h : M = 0
  --> ⊢ ∑ m ∈ helicities (min l₁ l₂), X m.natAbs * gaunt l l₁ l₂ M m m = ∑ m ∈ range (min l₁ l₂ + 1), ↑(degeneracy m) * (gaunt l l₁ l₂ 0 ↑m ↑m * X m)
  · rw [h, ← sum_helicities_natAbs]
    --> ⊢ ∑ m ∈ helicities (min l₁ l₂), X m.natAbs * gaunt l l₁ l₂ 0 m m = ∑ m ∈ helicities (min l₁ l₂), gaunt l l₁ l₂ 0 ↑m.natAbs ↑m.natAbs * X m.natAbs
    exact sum_congr rfl fun m _ => by rw [gaunt_axial, ite_eq_left rfl, mul_comm]
  --> h : ¬M = 0  ⊢ ∑ m ∈ helicities (min l₁ l₂), X m.natAbs * gaunt l l₁ l₂ M m m = 0
  rw [← CharZero.eq_neg_self_iff, ← sum_neg_distrib]
  --> ⊢ … = ∑ x ∈ helicities (min l₁ l₂), -(X x.natAbs * gaunt l l₁ l₂ M x x)
  refine sum_equiv (.neg ℤ) (by simp) fun m hm => ?_
  --> m : ℤ;  hm : m ∈ helicities (min l₁ l₂)
  --> ⊢ X m.natAbs * gaunt l l₁ l₂ M m m = -(X ((Equiv.neg ℤ) m).natAbs * gaunt l l₁ l₂ M ((Equiv.neg ℤ) m) ((Equiv.neg ℤ) m))
  rw [mem_helicities] at hm hM
  --> hM : M.natAbs ≤ l;  hm : m.natAbs ≤ min l₁ l₂
  have := gaunt_add_gaunt (l₁ := l₁) (l₂ := l₂) hM m.natAbs (by omega) (by omega)
  --> this : (gaunt l l₁ l₂ M ↑m.natAbs ↑m.natAbs + gaunt l l₁ l₂ M (-↑m.natAbs) (-↑m.natAbs)) / 2 = ∑ n ∈ range ((l₁ + l₂) / 2 + 1), productShare l₁ l₂ n m.natAbs * if l = l₁ + l₂ - 2 * n ∧ M = 0 then 1 else 0
  obtain ⟨m, rfl | rfl⟩ := m.eq_nat_or_neg <;> simp [h] at this ⊢ <;> linear_combination X m * this

/-! ### The matrix of a weight -/

/-- The degrees of a rescaled product add up. -/
theorem IsWave.mul_mix {g : Space → ℝ} (hf : IsWave d f) (hg : IsWave l g) (y : Space) :
    IsWave (d + l) fun x => f (mix (√2)⁻¹ (√2)⁻¹ (x, y)).1 * g (mix (√2)⁻¹ (√2)⁻¹ (x, y)).2 := by
  obtain ⟨A, hA⟩ : ∃ A : Space → Space →ᵃ[ℝ] Space, ∀ z x, A z x = (√2)⁻¹ • x + z :=
    ⟨fun z => (√2)⁻¹ • AffineMap.id ℝ Space + AffineMap.const ℝ Space z, fun _ _ => rfl⟩
  have := hf.mul hg (A ((√2)⁻¹ • y)) (A (-((√2)⁻¹ • y))) (c := ‖y‖ ^ 2)
  --> this : (∀ (x : Space), ‖(A ((√2)⁻¹ • y)) x‖ ^ 2 + ‖(A (-((√2)⁻¹ • y))) x‖ ^ 2 = ‖y‖ ^ 2 + ‖x‖ ^ 2) → IsWave (d + l) fun x => f ((A ((√2)⁻¹ • y)) x) * g ((A (-((√2)⁻¹ • y))) x)
  simp only [hA, ← sub_eq_add_neg] at this
  --> this : (∀ (x : Space), ‖(√2)⁻¹ • x + (√2)⁻¹ • y‖ ^ 2 + ‖(√2)⁻¹ • x - (√2)⁻¹ • y‖ ^ 2 = ‖y‖ ^ 2 + ‖x‖ ^ 2) → IsWave (d + l) fun x => f ((√2)⁻¹ • x + (√2)⁻¹ • y) * g ((√2)⁻¹ • x - (√2)⁻¹ • y)
  exact this fun x => (norm_mix (by norm_num) (x, y)).trans (add_comm ..)

/-- The product of two orbitals, rescaled. -/
def product (b c : Subshell) (m m' : ℤ) (x : Space) : ℝ :=
  orbital b.1 b.2 m ((√2)⁻¹ • x) * orbital c.1 c.2 m' ((√2)⁻¹ • x)

theorem isWave_product (hb : 2 * b.1 + b.2 ≤ d) (hc : 2 * c.1 + c.2 ≤ d) (m m' : ℤ) :
    IsWave (2 * d) (product b c m m') := by
  simpa [two_mul, mix] using! (isWave_orbital hb m).mul_mix (isWave_orbital hc m') 0

/-- The multipoles of a product of orbitals, by Gaunt's coefficients. -/
theorem multipole_product (b c : Subshell) (m m' : ℤ) (l : ℕ) (M : ℤ) (r : ℝ) :
    multipole (product b c m m') l M r =
      gaunt l b.2 c.2 M m m' * (radial b.1 b.2 (r / √2) * radial c.1 c.2 (r / √2)) := by
  rw [gaunt, ← integral_mul_const]
  --> ⊢ multipole (product b c m m') l M r = ∫ (a : Space), harmonic l M a * harmonic b.2 m a * harmonic c.2 m' a * … ∂directions
  refine average_congr fun u hu => ?_
  --> u : Space;  hu : ‖u‖ = 1
  --> ⊢ product b c m m' (r • u) * harmonic l M u = harmonic l M u * harmonic b.2 m u * harmonic c.2 m' u * …
  simp only [product, smul_smul, orbital_smul _ _ _ _ hu, inv_mul_eq_div]
  --> ⊢ radial b.1 b.2 (r / √2) * harmonic b.2 m u * (radial c.1 c.2 (r / √2) * harmonic c.2 m' u) * harmonic l M u = …
  ring

/-- The coefficients in `radial_mul_radial`. We expand in powers, and convert those back. -/
def narrowCoeff (b c : Subshell) (n : ℕ) : ℝ :=
  ∑ i ∈ range (b.1 + 1), ∑ k ∈ range (c.1 + 1),
    laguerre b.1 b.2 i * laguerre c.1 c.2 k * gauss 0 / √2 ^ (b.2 + c.2 + 2 * (i + k)) *
      (monicLaguerreCoeff (b.2 + c.2) 1 (i + k) n * √(radialNorm n (b.2 + c.2)))

theorem narrowCoeff_eq_zero {n : ℕ} (h : b.1 + c.1 < n) : narrowCoeff b c n = 0 :=
  sum_eq_zero fun _ _ => sum_eq_zero fun _ _ => by
    --> ⊢ laguerre b.1 b.2 x✝³ * laguerre c.1 c.2 x✝¹ * gauss 0 / √2 ^ (b.2 + c.2 + 2 * (x✝³ + x✝¹)) * (monicLaguerreCoeff (b.2 + c.2) 1 (x✝³ + x✝¹) n * √(radialNorm n (b.2 + c.2))) = 0
    rw [monicLaguerreCoeff_eq_zero _ _ (by grind), zero_mul, mul_zero]

/-- The product of two wide radial functions is a short sum of ordinary ones. It has far fewer terms
than a quadrature would need. -/
theorem radial_mul_radial {N : ℕ} (h : b.1 + c.1 < N) (r : ℝ) :
    radial b.1 b.2 (r / √2) * radial c.1 c.2 (r / √2) =
      ∑ n ∈ range N, narrowCoeff b c n * radial n (b.2 + c.2) r := by
  -- Convert a power back into radial functions.
  have power {k} (hk : k < N) (l) :
      ∑ n ∈ range N, monicLaguerreCoeff l 1 k n * √(radialNorm n l) * radial n l r =
        (r ^ 2) ^ k * (r ^ l * gauss (r ^ 2)) := by
    rw [← monicLaguerre_variance_zero l k, ← neg_add_cancel 1, monicLaguerre_add, sum_mul]
    --> ⊢ … = ∑ i ∈ range (k + 1), monicLaguerreCoeff l 1 k i * monicLaguerre l (-1) i (r ^ 2) * (r ^ l * gauss (r ^ 2))
    refine (sum_subset_zero_on_sdiff (range_mono hk) (fun n _ => ?_) fun n _ => ?_).symm
    --> n : ℕ;  x✝ : n ∈ range N \ range k.succ
    --> ⊢ monicLaguerreCoeff l 1 k n * √(radialNorm n l) * radial n l r = 0
    · rw [monicLaguerreCoeff_eq_zero _ _ (by grind), zero_mul, zero_mul]
    --> n : ℕ;  x✝ : n ∈ range k.succ
    --> ⊢ monicLaguerreCoeff l 1 k n * monicLaguerre l (-1) n (r ^ 2) * (r ^ l * gauss (r ^ 2)) = …
    · rw [radial, profile_eq]
      --> ⊢ … = … * (r ^ l * (monicLaguerre l (-1) n (r ^ 2) / √(radialNorm n l) * gauss (r ^ 2)))
      field [(radialNorm_pos n l).ne', Real.sqrt_ne_zero'.2 (radialNorm_pos n l)]
  have bell : gauss ((r / √2) ^ 2) * gauss ((r / √2) ^ 2) = gauss 0 * gauss (r ^ 2) := by
    simp [gauss_mul_gauss, div_pow]
  rw [radial, radial, profile, profile, mul_mul_mul_comm, mul_mul_mul_comm (polynomial ..), bell,
    polynomial, polynomial, sum_mul_sum]
  --> ⊢ (r / √2) ^ b.2 * (r / √2) ^ c.2 * ((∑ i ∈ range (b.1 + 1), ∑ j ∈ range (c.1 + 1), laguerre b.1 b.2 i * ((r / √2) ^ 2) ^ i * (laguerre c.1 c.2 j * ((r / √2) ^ 2) ^ j)) * (gauss 0 * gauss (r ^ 2))) = …
  simp only [narrowCoeff, sum_mul, mul_sum, sum_comm (s := range N), mul_assoc (_ / _ ^ _ : ℝ)]
  refine sum_congr rfl fun i _ => sum_congr rfl fun k _ => ?_
  --> i : ℕ;  x✝¹ : i ∈ range (b.1 + 1);  k : ℕ;  x✝ : k ∈ range (c.1 + 1)
  --> ⊢ (r / √2) ^ b.2 * (r / √2) ^ c.2 * (… * (laguerre c.1 c.2 k * ((r / √2) ^ 2) ^ k) * (gauss 0 * gauss (r ^ 2))) = ∑ x ∈ range N, laguerre b.1 b.2 i * laguerre c.1 c.2 k * gauss 0 / √2 ^ (b.2 + c.2 + 2 * (i + k)) * (monicLaguerreCoeff (b.2 + c.2) 1 (i + k) x * √(radialNorm x (b.2 + c.2)) * radial x (b.2 + c.2) r)
  rw [← mul_sum, power (by grind)]
  --> ⊢ … = … * ((r ^ 2) ^ (i + k) * (r ^ (b.2 + c.2) * gauss (r ^ 2)))
  ring

/-- A weight that is symmetric about the axis. -/
structure IsAxialWeight (w : Space → ℝ) : Prop extends IsMultiplier w where
  /-- Only the orbitals of helicity zero overlap with the weight. -/
  eq_zero {n l : ℕ} {m : ℤ} : m ≠ 0 → overlapWith w n l m = 0

theorem IsAxialWeight.integral_mul (hw : IsAxialWeight w) (h : IsWave d f) :
    ∫ x, w x * f x =
      ∑ l ∈ range (d + 1), ∑ n ∈ radialIndices d l, overlapWith f n l 0 * overlapWith w n l 0 :=
  (h.integral_mul hw.1).trans <| sum_congr rfl fun l _ =>
    sum_eq_single_of_mem 0 (by simp) fun m _ hm => by simp [hw.eq_zero hm]

/-- An axial weight joins only equal helicities, whatever their sign. -/
theorem IsAxialWeight.integral_product (hw : IsAxialWeight w) (b c : Subshell) (m m' : ℤ) :
    ∫ x, w x * product b c m m' x =
      if m = m' then ∫ x, w x * product b c m.natAbs m.natAbs x else 0 := by
  have h := isWave_product (b := b) (c := c) le_sup_left le_sup_right
  --> h : ∀ (m m' : ℤ), IsWave (2 * max (2 * b.1 + b.2) (2 * c.1 + c.2)) (product b c m m')
  simp +contextual only [hw.integral_mul (h _ _),
    (h _ _).overlapWith_eq (m := 0) (mem_helicities.2 (Nat.zero_le _)), multipole_product,
    gaunt_axial _ _ _ m]
  split_ifs <;> simp

/-! ### Rules for the radial integrals -/

variable {L J : ℕ} {point volume : ℕ → ℝ}

/-- A quadrature rule can replace the integral of a wave against the weight. Here `v l p` stands in
for the weight's multipole `l` at the point `p`. It only has to give the same overlaps with the
orbitals, to within `δ`. -/
theorem IsAxialWeight.abs_rule_sub_le (hw : IsAxialWeight w) (h : IsWave (2 * L) f) {v : ℕ → ℕ → ℝ}
    {δ : ℝ} (zero : ∀ l > L, ∀ r, multipole f l 0 r = 0)
    (near : ∀ l ≤ L, ∀ n ∈ radialIndices (2 * L) l,
      |∑ p ∈ range J, volume p * radial n l (point p) * v l p - overlapWith w n l 0| ≤ δ) :
    |∑ p ∈ range J, volume p * ∑ l ∈ range (L + 1), multipole f l 0 (point p) * v l p -
        ∫ x, w x * f x| ≤
      (L + 1) ^ 2 * l2Norm f * δ := by
  have pos := (abs_nonneg _).trans (near 0 (by simp) 0 (by simp))
  --> pos : 0 ≤ δ
  have axial {l} : 0 ∈ helicities l := by simp
  rw [hw.integral_mul h, ← sum_subset (s₁ := range (L + 1)) (s₂ := range (2 * L + 1)) (by grind)
    fun l _ hl => sum_eq_zero fun n hn => by simp [h.overlapWith_eq axial hn, zero l (by grind)]]
  -- Expand the wave in orbitals.
  --> ⊢ |… - ∑ x ∈ range (L + 1), ∑ x_1 ∈ radialIndices (2 * L) x, overlapWith f x_1 x 0 * overlapWith w x_1 x 0| ≤ (↑L + 1) ^ 2 * l2Norm f * δ
  trans |∑ l ∈ range (L + 1), ∑ n ∈ radialIndices (2 * L) l, overlapWith f n l 0 *
    (∑ p ∈ range J, volume p * radial n l (point p) * v l p - overlapWith w n l 0)|
  --> ⊢ … ≤ |∑ l ∈ range (L + 1), ∑ n ∈ radialIndices (2 * L) l, overlapWith f n l 0 * (∑ p ∈ range J, volume p * radial n l (point p) * v l p - overlapWith w n l 0)|
  · simp only [mul_sub, sum_sub_distrib, h.multipole_eq axial, mul_sum, sum_mul,
      sum_comm (s := range J), mul_assoc, mul_left_comm (volume _), le_rfl]
  -- No coefficient exceeds the size of the wave.
  --> ⊢ |∑ l ∈ range (L + 1), ∑ n ∈ radialIndices (2 * L) l, overlapWith f n l 0 * (∑ p ∈ range J, volume p * radial n l (point p) * v l p - overlapWith w n l 0)| ≤ (↑L + 1) ^ 2 * l2Norm f * δ
  trans ∑ _ ∈ range (L + 1), ∑ _ ∈ range (L + 1), l2Norm f * δ
  --> ⊢ … ≤ ∑ x ∈ range (L + 1), ∑ x ∈ range (L + 1), l2Norm f * δ
  · have := l2Norm_nonneg f
    --> this : 0 ≤ l2Norm f
    grw [abs_sum_le_sum_abs, abs_sum_le_sum_abs]
    --> ⊢ ∑ i ∈ range (L + 1), ∑ i_1 ∈ radialIndices (2 * L) i, |overlapWith f i_1 i 0 * (∑ p ∈ range J, volume p * radial i_1 i (point p) * v i p - overlapWith w i_1 i 0)| ≤ …
    refine sum_le_sum fun l hl => (sum_le_sum fun n hn => ?_).trans
      (sum_le_sum_of_subset_of_nonneg (by grind) fun _ _ _ => by positivity)
    --> l : ℕ;  hl : l ∈ range (L + 1);  n : ℕ;  hn : n ∈ radialIndices (2 * L) l
    --> ⊢ |overlapWith f n l 0 * (∑ p ∈ range J, volume p * radial n l (point p) * v l p - overlapWith w n l 0)| ≤ l2Norm f * δ
    grw [abs_mul, near l (by grind) n hn, overlapWith, h.decays.abs_integral_le (decays_orbital ..)]
    --> ⊢ l2Norm f * l2Norm (orbital n l 0) * δ ≤ l2Norm f * δ
    simp [l2Norm, sq, integral_orbital_mul]
  --> ⊢ ∑ x ∈ range (L + 1), ∑ x ∈ range (L + 1), l2Norm f * δ ≤ (↑L + 1) ^ 2 * l2Norm f * δ
  · simp [sq, mul_assoc]

/-- A quadrature rule bounds the norm of an axial wave, if `C` times the rule's matrix between
radial functions is at least the identity. -/
theorem IsWave.integral_sq_le (h : IsWave (2 * L) f) {C : ℝ}
    (zero : ∀ l, ∀ m ∈ helicities l, L < l ∨ m ≠ 0 → ∀ r, multipole f l m r = 0)
    (rule : ∀ l < L + 1, Numerics.psd ((2 * L + 1 + 1 - l) / 2) fun n k =>
      C * ∑ p ∈ range J, volume p * radial n l (point p) * radial k l (point p) -
        if n = k then 1 else 0) :
    ∫ x, f x ^ 2 ≤
      C * ∑ l ∈ range (L + 1), ∑ p ∈ range J, volume p * multipole f l 0 (point p) ^ 2 := by
  have vanish {l m} (hm : m ∈ helicities l) (out : L < l ∨ m ≠ 0) :
      ∑ n ∈ radialIndices (2 * L) l, overlapWith f n l m ^ 2 = 0 :=
    sum_eq_zero fun n hn => by simp [h.overlapWith_eq hm hn, zero l m hm out]
  rw [h.integral_sq, mul_sum,
    ← sum_subset (s₁ := range (L + 1)) (by grind) (s₂ := range (2 * L + 1)) ?_]
  swap
  --> ⊢ ∀ x ∈ range (2 * L + 1), x ∉ range (L + 1) → ∑ m ∈ helicities x, ∑ n ∈ radialIndices (2 * L) x, overlapWith f n x m ^ 2 = 0
  · exact fun l _ hl => sum_eq_zero fun m hm => vanish hm (by grind)
  --> ⊢ ∑ x ∈ range (L + 1), ∑ m ∈ helicities x, ∑ n ∈ radialIndices (2 * L) x, overlapWith f n x m ^ 2 ≤ ∑ i ∈ range (L + 1), C * ∑ p ∈ range J, volume p * multipole f i 0 (point p) ^ 2
  refine sum_le_sum fun l hl =>
    sub_nonneg.1 <| (rule l (mem_range.1 hl) (overlapWith f · l 0)).trans_eq ?_
  --> l : ℕ;  hl : l ∈ range (L + 1)
  --> ⊢ ∑ i ∈ range ((2 * L + 1 + 1 - l) / 2), ∑ j ∈ range ((2 * L + 1 + 1 - l) / 2), overlapWith f i l 0 * (fun n k => C * ∑ p ∈ range J, volume p * radial n l (point p) * radial k l (point p) - if n = k then 1 else 0) i j * overlapWith f j l 0 = C * ∑ p ∈ range J, volume p * multipole f l 0 (point p) ^ 2 - ∑ m ∈ helicities l, ∑ n ∈ radialIndices (2 * L) l, overlapWith f n l m ^ 2
  rw [sum_eq_single_of_mem (0 : ℤ) (by simp) fun m hm ne => vanish hm (.inr ne)]
  --> ⊢ … = … - ∑ n ∈ radialIndices (2 * L) l, overlapWith f n l 0 ^ 2
  simp only [h.multipole_eq (show 0 ∈ helicities l by simp), sq, mul_sub, sub_mul, sum_sub_distrib,
    mul_sum, sum_mul]
  refine congrArg₂ _ (sum_comm_cycle.trans ?_) (sum_congr rfl fun n hn => by simp [hn])
  --> ⊢ ∑ z ∈ range J, ∑ x ∈ range ((2 * L + 1 + 1 - l) / 2), ∑ y ∈ range ((2 * L + 1 + 1 - l) / 2), overlapWith f x l 0 * (C * (volume z * radial x l (point z) * radial y l (point z))) * overlapWith f y l 0 = ∑ x ∈ range J, ∑ x_1 ∈ radialIndices (2 * L) l, ∑ i ∈ radialIndices (2 * L) l, C * (volume x * (overlapWith f i l 0 * radial i l (point x) * (overlapWith f x_1 l 0 * radial x_1 l (point x))))
  congr! 3
  --> a✝² : x✝² ∈ range J;  a✝¹ : x✝¹ ∈ radialIndices (2 * L) l;  a✝ : x✝ ∈ radialIndices (2 * L) l
  --> ⊢ overlapWith f x✝¹ l 0 * (C * (volume x✝² * radial x✝¹ l (point x✝²) * radial x✝ l (point x✝²))) * overlapWith f x✝ l 0 = C * (volume x✝² * (overlapWith f x✝ l 0 * radial x✝ l (point x✝²) * (overlapWith f x✝¹ l 0 * radial x✝¹ l (point x✝²))))
  ring

end Jellium.Oscillator

end

end Jellium.Math.Invariants.Products

section Jellium.Math.Invariants.Mehler

/-!
# Orbitals off the real line

Blurring an orbital with a Gaussian gives another Laguerre polynomial. So each orbital is a blurred
copy of itself, which is Mehler's formula. The Gaussian continues to complex points, and its size
there shows how fast an orbital can grow, or a whole kernel.

The formula has a parameter `0 < τ < 1`. A larger one makes high degrees cheaper, but allows faster
growth off the real line. The choice `τ = 1 / 2` gives the constants that recur in `Lower/Parquet`:
at `x + i y`, an orbital of degree `d` is at most `2 ^ d * exp (0.42 * y ^ 2 - 0.15 * x ^ 2)`.

The main results are `inStrip_orbital` and `Expands.inStrip`.
-/

open Finset MeasureTheory Real
open scoped RealInnerProductSpace Shortcuts

noncomputable section

namespace Jellium.Oscillator

variable {K n l d : ℕ} {m : ℤ} {δ τ M Y : ℝ} {f : Triple → ℝ} {C : Coeffs}

/-! ### Sizes and overlaps -/

/-- The Gaussian integral. -/
theorem hasIntegral_gaussian (hδ : 0 < δ) (y : Space) :
    HasIntegral (fun x => exp (-δ * ‖x - y‖ ^ 2)) (√(π / δ) ^ 3) := by
  refine ⟨(Decays.gaussian hδ).hasIntegral.integrable.comp_sub_right y, ?_⟩
  --> ⊢ ∫ (x : Space), rexp (-δ * ‖x - y‖ ^ 2) = √(π / δ) ^ 3
  rw [integral_sub_right_eq_self (exp <| -δ * ‖·‖ ^ 2),
    GaussianFourier.integral_rexp_neg_mul_sq_norm hδ, rpow_div_two_eq_sqrt _ (by positivity)]
  --> ⊢ √(π / δ) ^ ↑(Module.finrank ℝ Space) = √(π / δ) ^ 3
  simp

theorem l2NormLE_gaussian (hδ : 0 < δ) (y : Space) :
    L2NormLE (fun x => exp (-δ * ‖x - y‖ ^ 2)) √(√(π / (2 * δ)) ^ 3) :=
  ⟨(Decays.gaussian hδ).translate y,
    sqrt_le_sqrt <| le_of_eq <| HasIntegral.eq <|
      (hasIntegral_gaussian (mul_pos two_pos hδ) y).congr
        (fun x => by rw [← exp_nat_mul]; ring_nf) rfl⟩

theorem hasIntegral_orbital_sq (hm : m.natAbs ≤ l) (n : ℕ) : HasIntegral (orbital n l m · ^ 2) 1 :=
  ⟨(decays_orbital ..).sq.integrable, by simp [sq, integral_orbital_mul hm]⟩

/-- Parseval's identity for a kernel. -/
theorem Expands.l2Norm_eq {C : Coeffs} (h : Expands K f C) :
    l2Norm f = √(∑ c ∈ subshells K, ∑ b ∈ subshells K, ∑ a ∈ subshells K, C a b c ^ 2) := by
  rw [l2Norm, h.decays.sq.iterated.eq]
  --> ⊢ √(∫ (a : Space) (b : Space) (c : Space), f (a, b, c) ^ 2) = …
  simp only [sq, h.integral_mul h]

/-- The overlap of an orbital with a Gaussian around `y`. -/
theorem hasIntegral_blurred (hδ : 0 < δ) {v : ℝ} (hv : v = 2 / (4 * δ + 1)) (n l : ℕ) (m : ℤ)
    (y : Space) :
    HasIntegral (fun x => exp (-δ * ‖x - y‖ ^ 2) * orbital n l m x) (√(2 * π * v) ^ 3 *
      gauss (2 * δ * v * ‖y‖ ^ 2) * monicLaguerre l (v - 1) n (‖(2 * δ * v) • y‖ ^ 2) /
      √(radialNorm n l) * harmonic l m ((2 * δ * v) • y)) := by
  refine ⟨((decays_orbital n l m).bdd_mul (D := 1) fun q => by simp [hδ]).integrable, ?_⟩
  --> ⊢ ∫ (x : Space), … = … * harmonic l m ((2 * δ * v) • y)
  have h := integral_monicLaguerre_mul_harmonic (v := v) (by rw [hv]; /-> ⊢ 0 < 2 / (4 * δ + 1) -/ positivity)
    (Complex.ofReal_pow (2 * δ) 2).symm (-1) n l m y
  --> h : ∫ (x : Space), ↑(monicLaguerre l (-1) n (‖x‖ ^ 2) * harmonic l m x) * tilted v (↑(2 * δ)) y x = (↑v * ↑(2 * δ)) ^ l * ↑(√(2 * π * v) ^ 3 * rexp (v * (2 * δ) ^ 2 * ‖y‖ ^ 2 / 2) * monicLaguerre l (v + -1) n (v ^ 2 * (2 * δ) ^ 2 * ‖y‖ ^ 2) * harmonic l m y)
  simp only [tilted, ← Complex.ofReal_mul, ← Complex.ofReal_add, ← Complex.ofReal_exp,
    ← Complex.ofReal_pow, integral_complex_ofReal, Complex.ofReal_inj] at h
  --> h : ∫ (x : Space), monicLaguerre l (-1) n (‖x‖ ^ 2) * harmonic l m x * rexp (-‖x‖ ^ 2 / (2 * v) + 2 * δ * ⟪y, x⟫) = (v * (2 * δ)) ^ l * …
  convert congr(exp (-δ * ‖y‖ ^ 2) / √(√(2 * π) ^ 3) / √(radialNorm n l) * $h) using 1
  --> ⊢ … = rexp (-δ * ‖y‖ ^ 2) / √(√(2 * π) ^ 3) / √(radialNorm n l) * ∫ (x : Space), monicLaguerre l (-1) n (‖x‖ ^ 2) * harmonic l m x * rexp (-‖x‖ ^ 2 / (2 * v) + 2 * δ * ⟪y, x⟫)
  · rw [← integral_const_mul]
    --> ⊢ … = ∫ (a : Space), … * (monicLaguerre l (-1) n (‖a‖ ^ 2) * harmonic l m a * rexp (-‖a‖ ^ 2 / (2 * v) + 2 * δ * ⟪y, a⟫))
    refine congrArg _ (funext fun x => ?_)
    --> x : Space
    --> ⊢ … = … * (monicLaguerre l (-1) n (‖x‖ ^ 2) * harmonic l m x * rexp (-‖x‖ ^ 2 / (2 * v) + 2 * δ * ⟪y, x⟫))
    rw [show -‖x‖ ^ 2 / (2 * v) + 2 * δ * ⟪y, x⟫ = -δ * ‖x - y‖ ^ 2 + -‖x‖ ^ 2 / 4 - -δ * ‖y‖ ^ 2 by
        rw [norm_sub_rev, norm_sub_sq_real, hv]; /-> ⊢ -‖x‖ ^ 2 / (2 * (2 / (4 * δ + 1))) + 2 * δ * ⟪y, x⟫ = -δ * (‖y‖ ^ 2 - 2 * ⟪y, x⟫ + ‖x‖ ^ 2) + -‖x‖ ^ 2 / 4 - -δ * ‖y‖ ^ 2 -/ field,
      exp_sub, exp_add, orbital, profile_eq, gauss]
    --> ⊢ rexp (-δ * ‖x - y‖ ^ 2) * (monicLaguerre l (-1) n (‖x‖ ^ 2) / √(radialNorm n l) * (rexp (-‖x‖ ^ 2 / 4) / √(√(2 * π) ^ 3)) * harmonic l m x) = … * (… * (rexp (-δ * ‖x - y‖ ^ 2) * rexp (-‖x‖ ^ 2 / 4) / rexp (-δ * ‖y‖ ^ 2)))
    field_simp
  --> ⊢ … = rexp (-δ * ‖y‖ ^ 2) / √(√(2 * π) ^ 3) / √(radialNorm n l) * ((v * (2 * δ)) ^ l * (√(2 * π * v) ^ 3 * rexp (v * (2 * δ) ^ 2 * ‖y‖ ^ 2 / 2) * monicLaguerre l (v + -1) n (v ^ 2 * (2 * δ) ^ 2 * ‖y‖ ^ 2) * harmonic l m y))
  · rw [gauss, show -(2 * δ * v * ‖y‖ ^ 2) / 4 = -δ * ‖y‖ ^ 2 + v * (2 * δ) ^ 2 * ‖y‖ ^ 2 / 2 by
        rw [hv]; /-> ⊢ -(2 * δ * (2 / (4 * δ + 1)) * ‖y‖ ^ 2) / 4 = -δ * ‖y‖ ^ 2 + 2 / (4 * δ + 1) * (2 * δ) ^ 2 * ‖y‖ ^ 2 / 2 -/ field,
      exp_add, harmonic_smul, norm_smul, mul_pow ‖_‖, norm_eq_abs, sq_abs]
    --> ⊢ √(2 * π * v) ^ 3 * (rexp (-δ * ‖y‖ ^ 2) * … / √(√(2 * π) ^ 3)) * monicLaguerre l (v - 1) n ((2 * δ * v) ^ 2 * ‖y‖ ^ 2) / √(radialNorm n l) * ((2 * δ * v) ^ l * harmonic l m y) = rexp (-δ * ‖y‖ ^ 2) / √(√(2 * π) ^ 3) / √(radialNorm n l) * ((v * (2 * δ)) ^ l * (√(2 * π * v) ^ 3 * rexp (v * (2 * δ) ^ 2 * ‖y‖ ^ 2 / 2) * … * harmonic l m y))
    ring_nf

/-! ### Mehler's formula -/

/-- The rate at which an orbital may grow off the real line. Along that line, it falls at a
sixteenth of the inverse rate. -/
def growthRate (τ : ℝ) : ℝ := (1 + τ ^ 2) / (4 * (1 - τ ^ 2))

/-- The kernel of the operator that multiplies each orbital by `τ` to the power of its degree. -/
def mehler (τ : ℝ) (p x : Space) : ℝ :=
  (√(2 * π * (1 - τ ^ 2)) ^ 3)⁻¹ * exp (-(16 * growthRate τ)⁻¹ * ‖p‖ ^ 2) *
    exp (-growthRate τ * ‖x - (2 * τ / (1 + τ ^ 2)) • p‖ ^ 2)

/-- A bound on the orbitals of degree `d`, at the distance `Y` from the real points. -/
def orbitalBound (τ : ℝ) (d : ℕ) (Y : ℝ) : ℝ :=
  exp (growthRate τ * Y ^ 2) * τ⁻¹ ^ d *
    (√(√(π / (2 * growthRate τ)) ^ 3) / √(2 * π * (1 - τ ^ 2)) ^ 3)

/-- The coefficients of a kernel, divided by `τ` to the power of their degree. Mehler's operator
undoes this. -/
def sharpened (τ : ℝ) (C : Coeffs) : Coeffs := fun a b c =>
  τ⁻¹ ^ (2 * a.1 + a.2 + (2 * b.1 + b.2) + (2 * c.1 + c.2)) * C a b c

protected theorem Expands.sharpened (h : Expands K f C) (τ : ℝ) :
    Expands K (synthesis K (sharpened τ C)) (sharpened τ C) :=
  ⟨(mul_eq_zero_of_right _ <| h.eq_zero ·), fun _ => rfl⟩

section

variable (hτ : 0 < τ ∧ τ < 1)
include hτ

theorem one_sub_sq_pos : 0 < 1 - τ ^ 2 := sub_pos.2 (pow_lt_one₀ hτ.1.le hτ.2 two_ne_zero)

theorem growthRate_pos : 0 < growthRate τ := by
  unfold growthRate
  --> ⊢ 0 < (1 + τ ^ 2) / (4 * (1 - τ ^ 2))
  positivity [one_sub_sq_pos hτ]

/-- **Mehler's formula.** -/
theorem hasIntegral_mehler (n l : ℕ) (m : ℤ) (p : Space) :
    HasIntegral (fun x => orbital n l m x * mehler τ p x) (τ ^ (2 * n + l) * orbital n l m p) := by
  have := one_sub_sq_pos hτ
  --> this : 0 < 1 - τ ^ 2
  have blurred := hasIntegral_blurred (growthRate_pos hτ) (v := 1 - τ ^ 2)
    (by rw [growthRate]; field) n l m ((2 * τ / (1 + τ ^ 2)) • p)
  --> blurred : HasIntegral (fun x => rexp (-growthRate τ * ‖x - (2 * τ / (1 + τ ^ 2)) • p‖ ^ 2) * orbital n l m x) (√(2 * π * (1 - τ ^ 2)) ^ 3 * gauss (2 * growthRate τ * (1 - τ ^ 2) * ‖(2 * τ / (1 + τ ^ 2)) • p‖ ^ 2) * monicLaguerre l (1 - τ ^ 2 - 1) n (‖(2 * growthRate τ * (1 - τ ^ 2)) • (2 * τ / (1 + τ ^ 2)) • p‖ ^ 2) / √(radialNorm n l) * harmonic l m ((2 * growthRate τ * (1 - τ ^ 2)) • (2 * τ / (1 + τ ^ 2)) • p))
  refine (blurred.const_mul _).congr (fun x => (mul_comm ..).trans (mul_assoc ..)) ?_
  --> ⊢ τ ^ (2 * n + l) * orbital n l m p = (√(2 * π * (1 - τ ^ 2)) ^ 3)⁻¹ * rexp (-(16 * growthRate τ)⁻¹ * ‖p‖ ^ 2) * (√(2 * π * (1 - τ ^ 2)) ^ 3 * gauss (2 * growthRate τ * (1 - τ ^ 2) * ‖(2 * τ / (1 + τ ^ 2)) • p‖ ^ 2) * monicLaguerre l (1 - τ ^ 2 - 1) n (‖(2 * growthRate τ * (1 - τ ^ 2)) • (2 * τ / (1 + τ ^ 2)) • p‖ ^ 2) / √(radialNorm n l) * harmonic l m ((2 * growthRate τ * (1 - τ ^ 2)) • (2 * τ / (1 + τ ^ 2)) • p))
  have scale : 2 * growthRate τ * (1 - τ ^ 2) * (2 * τ / (1 + τ ^ 2)) = τ := by
    rw [growthRate]
    --> ⊢ 2 * ((1 + τ ^ 2) / (4 * (1 - τ ^ 2))) * (1 - τ ^ 2) * (2 * τ / (1 + τ ^ 2)) = τ
    field
  have exponent : -(2 * growthRate τ * (1 - τ ^ 2) * ((2 * τ / (1 + τ ^ 2)) ^ 2 * ‖p‖ ^ 2)) / 4 =
      -‖p‖ ^ 2 / 4 - -(16 * growthRate τ)⁻¹ * ‖p‖ ^ 2 := by
    rw [growthRate]
    --> ⊢ -(2 * ((1 + τ ^ 2) / (4 * (1 - τ ^ 2))) * (1 - τ ^ 2) * …) / 4 = -‖p‖ ^ 2 / 4 - -(16 * ((1 + τ ^ 2) / (4 * (1 - τ ^ 2))))⁻¹ * ‖p‖ ^ 2
    field
  rw [smul_smul, scale, show 1 - τ ^ 2 - 1 = τ ^ 2 * -1 by ring]
  --> ⊢ τ ^ (2 * n + l) * orbital n l m p = … * (… * monicLaguerre l (τ ^ 2 * -1) n (‖τ • p‖ ^ 2) / √(radialNorm n l) * harmonic l m (τ • p))
  simp only [norm_smul, mul_pow, norm_eq_abs, sq_abs, monicLaguerre_mul, harmonic_smul, orbital,
    profile_eq, gauss, pow_add, pow_mul, exponent, exp_sub]
  --> ⊢ (τ ^ 2) ^ n * τ ^ l * (monicLaguerre l (-1) n (‖p‖ ^ 2) / √(radialNorm n l) * (rexp (-‖p‖ ^ 2 / 4) / √(√(2 * π) ^ 3)) * harmonic l m p) = … * (√(2 * π * (1 - τ ^ 2)) ^ 3 * (rexp (-‖p‖ ^ 2 / 4) / rexp (-(16 * growthRate τ)⁻¹ * ‖p‖ ^ 2) / √(√(2 * π) ^ 3)) * ((τ ^ 2) ^ n * monicLaguerre l (-1) n (‖p‖ ^ 2)) / √(radialNorm n l) * (τ ^ l * harmonic l m p))
  field_simp

/-- Mehler's kernel just multiplies a basis function by `τ` to the power of its degree. -/
theorem hasIntegral_basis_mul_mehler (a b c : Subshell) (p q r : Space) :
    HasIntegral (fun x => basis a b c x * (mehler τ p x.1 * (mehler τ q x.2.1 * mehler τ r x.2.2)))
      (τ ^ (2 * a.1 + a.2 + (2 * b.1 + b.2) + (2 * c.1 + c.2)) * basis a b c (p, q, r)) := by
  simp only [basis, coupled, sum_sigma']
  simp only [mul_sum, sum_mul]
  refine .sum fun ⟨k, j, i⟩ _ => ?_
  --> x✝¹ : (_ : ℤ) × (_ : ℤ) × ℤ;  k j i : ℤ
  --> x✝ : ⟨k, ⟨j, i⟩⟩ ∈ (helicities c.2).sigma fun a_1 => (helicities b.2).sigma fun a_2 => helicities a.2
  --> ⊢ (long)
  have all := (hasIntegral_mehler hτ a.1 a.2 i p).prod
    ((hasIntegral_mehler hτ b.1 b.2 j q).prod (hasIntegral_mehler hτ c.1 c.2 k r))
  --> all : HasIntegral (fun x => orbital a.1 a.2 i x.1 * mehler τ p x.1 * (orbital b.1 b.2 j x.2.1 * mehler τ q x.2.1 * (orbital c.1 c.2 k x.2.2 * mehler τ r x.2.2))) (τ ^ (2 * a.1 + a.2) * orbital a.1 a.2 i p * (τ ^ (2 * b.1 + b.2) * orbital b.1 b.2 j q * (τ ^ (2 * c.1 + c.2) * orbital c.1 c.2 k r)))
  --> ⊢ (long)
  unfold orbital at all
  exact (all.const_mul (threeJ a.2 b.2 c.2 i j k)).congr (fun _ => by ring) (by ring)

/-- A kernel is the blurred copy of a sharper one. -/
theorem Expands.eq_integral_mehler (h : Expands K f C) (p q r : Space) :
    f (p, q, r) = ∫ x : Triple,
      synthesis K (sharpened τ C) x * (mehler τ p x.1 * (mehler τ q x.2.1 * mehler τ r x.2.2)) := by
  simp only [h.eq, synthesis, sum_mul]
  --> ⊢ ∑ c ∈ subshells K, ∑ b ∈ subshells K, ∑ a ∈ subshells K, C a b c * basis a b c (p, q, r) = ∫ (x : Triple), ∑ x_1 ∈ subshells K, ∑ x_2 ∈ subshells K, ∑ i ∈ subshells K, sharpened τ C i x_2 x_1 * basis i x_2 x_1 x * …
  refine .symm <| HasIntegral.eq <| .sum fun c _ => .sum fun b _ => .sum fun a _ =>
    ((hasIntegral_basis_mul_mehler hτ a b c p q r).const_mul _).congr (fun _ => mul_assoc ..) ?_
  --> c : Subshell;  x✝² : c ∈ subshells K;  b : Subshell;  x✝¹ : b ∈ subshells K;  a : Subshell
  --> x✝ : a ∈ subshells K
  --> ⊢ C a b c * basis a b c (p, q, r) = sharpened τ C a b c * (τ ^ (2 * a.1 + a.2 + (2 * b.1 + b.2) + (2 * c.1 + c.2)) * basis a b c (p, q, r))
  rw [sharpened, mul_mul_mul_comm, ← mul_pow, inv_mul_cancel₀ hτ.1.ne', one_pow, one_mul]

/-! ### Growth along complex lines -/

/-- As its centre moves along a line, Mehler's kernel is analytic, with a Gaussian bound on its
norm. -/
theorem inStrip₂_mehler (hY : 0 < Y) (p e : Space) :
    InStrip₂ Y
      (fun t => orbitalBound τ 0 (‖e‖ * Y) * exp (-(16 * growthRate τ)⁻¹ * ‖p + t • e‖ ^ 2))
      fun x t => mehler τ (p + t • e) x := by
  have rate := growthRate_pos hτ
  --> rate : 0 < growthRate τ
  have split : growthRate τ = (16 * growthRate τ)⁻¹ + growthRate τ * (2 * τ / (1 + τ ^ 2)) ^ 2 := by
    have := one_sub_sq_pos hτ
    --> this : 0 < 1 - τ ^ 2
    rw [growthRate]
    --> ⊢ (1 + τ ^ 2) / (4 * (1 - τ ^ 2)) = (16 * ((1 + τ ^ 2) / (4 * (1 - τ ^ 2))))⁻¹ + (1 + τ ^ 2) / (4 * (1 - τ ^ 2)) * (2 * τ / (1 + τ ^ 2)) ^ 2
    field
  unfold orbitalBound mehler
  --> ⊢ InStrip₂ Y (fun t => rexp (growthRate τ * (‖e‖ * Y) ^ 2) * τ⁻¹ ^ 0 * (√(√(π / (2 * growthRate τ)) ^ 3) / √(2 * π * (1 - τ ^ 2)) ^ 3) * …) fun x t => (√(2 * π * (1 - τ ^ 2)) ^ 3)⁻¹ * rexp (-(16 * growthRate τ)⁻¹ * ‖p + t • e‖ ^ 2) * rexp (-growthRate τ * ‖x - (2 * τ / (1 + τ ^ 2)) • (p + t • e)‖ ^ 2)
  generalize growthRate τ = c, 2 * τ / (1 + τ ^ 2) = σ at rate split
  --> c σ : ℝ;  rate : 0 < c;  split : c = (16 * c)⁻¹ + c * σ ^ 2
  --> ⊢ InStrip₂ Y (fun t => rexp (c * (‖e‖ * Y) ^ 2) * τ⁻¹ ^ 0 * (√(√(π / (2 * c)) ^ 3) / √(2 * π * (1 - τ ^ 2)) ^ 3) * rexp (-(16 * c)⁻¹ * ‖p + t • e‖ ^ 2)) fun x t => (√(2 * π * (1 - τ ^ 2)) ^ 3)⁻¹ * rexp (-(16 * c)⁻¹ * ‖p + t • e‖ ^ 2) * rexp (-c * ‖x - σ • (p + t • e)‖ ^ 2)
  have exponent : c * (‖e‖ * Y) ^ 2 = (16 * c)⁻¹ * (‖e‖ * Y) ^ 2 + c * (‖-σ • e‖ * Y) ^ 2 := by
    simp only [norm_smul, mul_pow, norm_eq_abs, sq_abs]
    --> ⊢ c * (‖e‖ ^ 2 * Y ^ 2) = (16 * c)⁻¹ * (‖e‖ ^ 2 * Y ^ 2) + c * ((-σ) ^ 2 * ‖e‖ ^ 2 * Y ^ 2)
    linear_combination (‖e‖ * Y) ^ 2 * split
  have outer := (inStrip_gaussian (c := (16 * c)⁻¹) hY (by positivity) p e).const_mul
    (abs_of_nonneg (a := (√(2 * π * (1 - τ ^ 2)) ^ 3)⁻¹) (by positivity)).le
  --> outer : InStrip Y (fun x => (√(2 * π * (1 - τ ^ 2)) ^ 3)⁻¹ * (rexp ((16 * c)⁻¹ * (‖e‖ * Y) ^ 2) * rexp (-(16 * c)⁻¹ * ‖p + x • e‖ ^ 2))) fun x => (√(2 * π * (1 - τ ^ 2)) ^ 3)⁻¹ * rexp (-(16 * c)⁻¹ * ‖p + x • e‖ ^ 2)
  have inner (x) := inStrip_gaussian hY rate.le (x - σ • p) (-σ • e)
  --> inner : ∀ (x : Space), InStrip Y (fun t => rexp (c * (‖-σ • e‖ * Y) ^ 2) * rexp (-c * ‖x - σ • p + t • -σ • e‖ ^ 2)) fun t => rexp (-c * ‖x - σ • p + t • -σ • e‖ ^ 2)
  have line (x) (t : ℝ) : x - σ • p + t • -σ • e = x - σ • (p + t • e) := by module
  simp only [line] at inner
  --> inner : ∀ (x : Space), InStrip Y (fun t => rexp (c * (‖-σ • e‖ * Y) ^ 2) * rexp (-c * ‖x - σ • (p + t • e)‖ ^ 2)) fun t => rexp (-c * ‖x - σ • (p + t • e)‖ ^ 2)
  refine .mono ⟨fun _ => by fun_prop, _, fun x => outer.mul (inner x),
    fun t => ((l2NormLE_gaussian rate _).const_mul _).const_mul _⟩ fun t => le_of_eq ?_
  --> t : ℝ
  --> ⊢ (√(2 * π * (1 - τ ^ 2)) ^ 3)⁻¹ * (rexp ((16 * c)⁻¹ * (‖e‖ * Y) ^ 2) * …) * (rexp (c * (‖-σ • e‖ * Y) ^ 2) * √(√(π / (2 * c)) ^ 3)) = rexp (c * (‖e‖ * Y) ^ 2) * τ⁻¹ ^ 0 * (√(√(π / (2 * c)) ^ 3) / √(2 * π * (1 - τ ^ 2)) ^ 3) * …
  rw [exponent, exp_add]
  --> ⊢ … = rexp ((16 * c)⁻¹ * (‖e‖ * Y) ^ 2) * rexp (c * (‖-σ • e‖ * Y) ^ 2) * τ⁻¹ ^ 0 * … * …
  ring

/-- **The growth of an orbital** along a complex line, by the inequality of Cauchy and Schwarz in
Mehler's formula. -/
theorem inStrip_orbital (hY : 0 < Y) (hm : m.natAbs ≤ l) (n : ℕ) (p e : Space) :
    InStrip Y (fun t =>
        orbitalBound τ (2 * n + l) (‖e‖ * Y) * exp (-(16 * growthRate τ)⁻¹ * ‖p + t • e‖ ^ 2))
      fun t => orbital n l m (p + t • e) := by
  have pos := hτ.1
  --> pos : 0 < τ
  have unit : L2NormLE (orbital n l m) 1 :=
    ⟨decays_orbital .., sqrt_le_one.2 (hasIntegral_orbital_sq hm n).eq.le⟩
  refine (((inStrip₂_mehler hτ hY p e).integral_mul (unit.const_mul (τ⁻¹ ^ (2 * n + l)))).mono
    fun t => le_of_eq (by unfold orbitalBound; ring)).congr fun t => ?_
  --> t : ℝ
  --> ⊢ orbital n l m (p + t • e) = ∫ (x : Space), τ⁻¹ ^ (2 * n + l) * orbital n l m x * mehler τ (p + t • e) x
  simp [mul_assoc, integral_const_mul, (hasIntegral_mehler hτ ..).eq, pos.ne']

end

/-- The bound for `τ = 1 / 2`, which suits the midpoint rule. -/
theorem orbitalBound_wide (d : ℕ) (Y r : ℝ) :
    orbitalBound 2⁻¹ d Y * exp (-(16 * growthRate 2⁻¹)⁻¹ * r ^ 2) ≤
      0.3 * 2 ^ d * exp (0.42 * Y ^ 2) * exp (-0.15 * r ^ 2) := by
  have above : √(π / (2 * growthRate 2⁻¹)) ≤ 1.96 :=
    sqrt_le_iff.2 (by norm_num [growthRate]; /-> ⊢ π / (5 / 6) ≤ 2401 / 625 -/ linarith [pi_lt_d2])
  have below : 2.1 ≤ √(2 * π * (1 - 2⁻¹ ^ 2)) := le_sqrt_of_sq_le (by linarith [pi_gt_d2])
  grw [orbitalBound, above, ← below, inv_inv, mul_rotate (exp _), mul_comm (2 ^ d)]
  --> ⊢ √(1.96 ^ 3) / 2.1 ^ 3 * 2 ^ d * rexp (growthRate 2⁻¹ * Y ^ 2) * … ≤ …
  gcongr <;> norm_num [growthRate]

theorem inStrip_orbital_wide (hY : 0 < Y) (hm : m.natAbs ≤ l) (n : ℕ) (p e : Space) :
    InStrip Y
      (fun t => 2 ^ (2 * n + l) * exp (0.42 * (‖e‖ * Y) ^ 2) * exp (-0.15 * ‖p + t • e‖ ^ 2))
      fun t => orbital n l m (p + t • e) :=
  (inStrip_orbital (τ := 2⁻¹) (by norm_num) hY hm n p e).mono fun t => by
    --> ⊢ orbitalBound 2⁻¹ (2 * n + l) (‖e‖ * Y) * rexp (-(16 * growthRate 2⁻¹)⁻¹ * ‖p + t • e‖ ^ 2) ≤ 2 ^ (2 * n + l) * rexp (0.42 * (‖e‖ * Y) ^ 2) * rexp (-0.15 * ‖p + t • e‖ ^ 2)
    grw [orbitalBound_wide, show (0.3 : ℝ) ≤ 1 by norm_num, one_mul]

/-- **The growth of a kernel**, along a line in its nine variables. -/
theorem Expands.inStrip (hC : Expands K f C) (mass : l2Norm (synthesis K (sharpened 2⁻¹ C)) ≤ M)
    (hY : 0 < Y) (p q r u v w : Space) :
    InStrip Y (fun t => 0.027 * M * exp (0.42 * (‖u‖ ^ 2 + ‖v‖ ^ 2 + ‖w‖ ^ 2) * Y ^ 2) *
        exp (-0.15 * (‖p + t • u‖ ^ 2 + ‖q + t • v‖ ^ 2 + ‖r + t • w‖ ^ 2)))
      fun t => f (p + t • u, q + t • v, r + t • w) := by
  have hτ : (0 : ℝ) < 2⁻¹ ∧ (2⁻¹ : ℝ) < 1 := by norm_num
  have one (p e) := (inStrip₂_mehler hτ hY p e).mono fun _ => orbitalBound_wide ..
  --> one : ∀ (p e : Space), InStrip₂ Y (fun x => 0.3 * 2 ^ 0 * rexp (0.42 * (‖e‖ * Y) ^ 2) * rexp (-0.15 * ‖p + x • e‖ ^ 2)) fun x t => mehler 2⁻¹ (p + t • e) x
  have all := ((one p u).prod ((one q v).prod (one r w))).integral_mul
    ⟨(hC.sharpened _).decays, mass⟩
  refine (all.congr fun _ => hC.eq_integral_mehler hτ ..).mono fun t => le_of_eq ?_
  --> t : ℝ
  --> ⊢ M * (0.3 * 2 ^ 0 * rexp (0.42 * (‖u‖ * Y) ^ 2) * rexp (-0.15 * ‖p + t • u‖ ^ 2) * (0.3 * 2 ^ 0 * rexp (0.42 * (‖v‖ * Y) ^ 2) * rexp (-0.15 * ‖q + t • v‖ ^ 2) * (0.3 * 2 ^ 0 * rexp (0.42 * (‖w‖ * Y) ^ 2) * rexp (-0.15 * ‖r + t • w‖ ^ 2)))) = …
  simp only [mul_add, add_mul, exp_add, mul_pow, mul_assoc]
  ring

/-- A uniform bound on the orbitals of all kernels up to the order 49. -/
theorem abs_orbital_le (h : 2 * n + l ≤ 98) (hm : m.natAbs ≤ l) (x : Space) :
    |orbital n l m x| ≤ 10 := by
  have bound := (inStrip_orbital (τ := 1.01⁻¹) (by norm_num) one_pos hm n x 0).abs_le 0
  --> bound : |orbital n l m (x + 0 • 0)| ≤ orbitalBound 1.01⁻¹ (2 * n + l) (‖0‖ * 1) * rexp (-(16 * growthRate 1.01⁻¹)⁻¹ * ‖x + 0 • 0‖ ^ 2)
  have above : √(π / (2 * growthRate 1.01⁻¹)) ≤ 0.2601 :=
    sqrt_le_iff.2 (by norm_num [growthRate]; /-> ⊢ π / (20201 / 402) ≤ 6765201 / 100000000 -/ linarith [pi_lt_d2])
  have below : 0.34 ≤ √(2 * π * (1 - 1.01⁻¹ ^ 2)) := le_sqrt_of_sq_le (by linarith [pi_gt_three])
  simp only [smul_zero, add_zero, orbitalBound, norm_zero, inv_inv] at bound
  --> bound : |orbital n l m x| ≤ rexp (growthRate 1.01⁻¹ * (0 * 1) ^ 2) * 1.01 ^ (2 * n + l) * (√(√(π / (2 * growthRate 1.01⁻¹)) ^ 3) / √(2 * π * (1 - 1.01⁻¹ ^ 2)) ^ 3) * rexp (-(16 * growthRate 1.01⁻¹)⁻¹ * ‖x‖ ^ 2)
  grw [bound, (exp_le_one_iff (x := -_ * _)).2 (by norm_num [growthRate]), h, above, ← below] <;>
    norm_num

/-! ### Radial functions -/

theorem _root_.Jellium.InStrip.radial {b : ℝ → ℝ} {c : ℝ}
    (h : InStrip Y b fun t => orbital n l 0 (0 + t • c • polarAxis)) :
    InStrip Y b fun t => radial n l (c * t) := by
  refine ((h.const_mul (c := (√(2 * l + 1))⁻¹) (M := 1) ?_).congr fun t => ?_).mono (by simp)
  --> ⊢ |(√(2 * ↑l + 1))⁻¹| ≤ 1
  · exact (abs_of_nonneg (by positivity)).trans_le (inv_le_one_of_one_le₀ (by simp))
  --> t : ℝ  ⊢ Oscillator.radial n l (c * t) = (√(2 * ↑l + 1))⁻¹ * orbital n l 0 (0 + t • c • polarAxis)
  · rw [zero_add, smul_smul, orbital_smul _ _ _ _ norm_polarAxis, harmonic_polarAxis,
      ite_eq_left rfl]
    --> ⊢ Oscillator.radial n l (c * t) = (√(2 * ↑l + 1))⁻¹ * (Oscillator.radial n l (t * c) * √(2 * ↑l + 1))
    field_simp

/-- Mehler's formula bounds a radial function in a strip. -/
theorem inStrip_radial (hτ : 0 < τ ∧ τ < 1) (hY : 0 < Y) (n l : ℕ) {c Y' : ℝ} (hc : |c| * Y ≤ Y') :
    InStrip Y (fun _ => orbitalBound τ (2 * n + l) Y') fun t => radial n l (c * t) := by
  have := hτ.1
  --> this : 0 < τ
  have rate := growthRate_pos hτ
  --> rate : 0 < growthRate τ
  refine (inStrip_orbital hτ hY (by simp) n 0 _).radial.mono fun t => ?_
  --> t : ℝ
  --> ⊢ orbitalBound τ (2 * n + l) (‖c • polarAxis‖ * Y) * rexp (-(16 * growthRate τ)⁻¹ * ‖0 + t • c • polarAxis‖ ^ 2) ≤ orbitalBound τ (2 * n + l) Y'
  unfold orbitalBound
  --> ⊢ rexp (growthRate τ * (‖c • polarAxis‖ * Y) ^ 2) * τ⁻¹ ^ (2 * n + l) * (√(√(π / (2 * growthRate τ)) ^ 3) / √(2 * π * (1 - τ ^ 2)) ^ 3) * … ≤ rexp (growthRate τ * Y' ^ 2) * τ⁻¹ ^ (2 * n + l) * (√(√(π / (2 * growthRate τ)) ^ 3) / √(2 * π * (1 - τ ^ 2)) ^ 3)
  grw [(exp_le_one_iff (x := -_ * _)).2 (by simp [rate]), ← hc, norm_smul, norm_polarAxis, mul_one,
    mul_one, norm_eq_abs]

/-- A bound on a radial function in a strip, which decays like a Gaussian. -/
theorem inStrip_radial_wide (hY : 0 < Y) (h : 2 * n + l ≤ d) (c : ℝ) :
    InStrip Y (fun t => 2 ^ d * exp (0.42 * (c * Y) ^ 2) * exp (-0.15 * (c * t) ^ 2))
      fun t => radial n l (c * t) := by
  refine (inStrip_orbital_wide hY (by simp) n 0 _).radial.mono fun t => ?_
  --> t : ℝ
  --> ⊢ 2 ^ (2 * n + l) * rexp (0.42 * (‖c • polarAxis‖ * Y) ^ 2) * rexp (-0.15 * ‖0 + t • c • polarAxis‖ ^ 2) ≤ …
  simp only [zero_add, norm_smul, norm_polarAxis, mul_one, mul_pow, norm_eq_abs, sq_abs,
    mul_comm (t ^ 2)]
  --> ⊢ 2 ^ (2 * n + l) * rexp (0.42 * (c ^ 2 * Y ^ 2)) * rexp (-0.15 * (c ^ 2 * t ^ 2)) ≤ 2 ^ d * rexp (0.42 * (c ^ 2 * Y ^ 2)) * rexp (-0.15 * (c ^ 2 * t ^ 2))
  gcongr
  --> ⊢ 1 ≤ 2
  norm_num

end Jellium.Oscillator

end

end Jellium.Math.Invariants.Mehler

section Jellium.Math.Invariants.Balls

/-!
# The overlap of an orbital with a ball

A ball has a sharp edge, but its Fourier transform is smooth, and an orbital is its own transform.
So their overlap is the integral of an entire function of one variable (`overlapWith_ball`), for
which the midpoint rule is nearly exact.

`besselRed l r` is the spherical Bessel function `j_l(r)`, divided by `r ^ l`.
-/

open Finset MeasureTheory Filter Complex Jellium.Math
open scoped Real RealInnerProductSpace Topology Shortcuts

noncomputable section

namespace Jellium.Oscillator

variable {n l d : ℕ} {R σ Y : ℝ}

/-! ### Plane waves -/

/-- Polar coordinates. -/
theorem integral_eq_average {f : Space → ℂ} (hf : Integrable f) :
    ∫ x, f x = ∫ x : Space, ∫ u, f (‖x‖ • u) ∂directions := by
  have : NeZero (volume : Measure Space).toSphere := ⟨Measure.toSphere_ne_zero _⟩
  have h := (volume : Measure Space).measurePreserving_homeomorphUnitSphereProd.symm
    (homeomorphUnitSphereProd Space).toMeasurableEquiv
  --> h : MeasurePreserving (⇑(homeomorphUnitSphereProd Space).toMeasurableEquiv.symm) (volume.toSphere.prod (Measure.volumeIoiPow (Module.finrank ℝ Space - 1))) (Measure.comap Subtype.val volume)
  have int := h.integrable_comp_of_integrable
    ((integrableOn_iff_comap_subtypeVal (measurableSet_singleton 0).compl).1 hf.integrableOn)
  --> int : Integrable ((f ∘ Subtype.val) ∘ ⇑(homeomorphUnitSphereProd Space).toMeasurableEquiv.symm) (volume.toSphere.prod (Measure.volumeIoiPow (Module.finrank ℝ Space - 1)))
  conv_lhs => rw [← restrict_compl_singleton (μ := volume) 0]
  --> ⊢ ∫ (x : Space) in {0}ᶜ, f x = ∫ (x : Space), ∫ (u : Space), f (‖x‖ • u) ∂directions
  conv_rhs => rw [← restrict_compl_singleton (μ := volume) 0]
  --> ⊢ ∫ (x : Space) in {0}ᶜ, f x = ∫ (x : Space) in {0}ᶜ, ∫ (u : Space), f (‖x‖ • u) ∂directions
  simp only [← integral_subtype_comap (measurableSet_singleton _).compl, ← h.integral_comp']
  --> ⊢ ∫ (x : ↑(Metric.sphere 0 1) × ↑(Set.Ioi 0)), f ↑((homeomorphUnitSphereProd Space).toMeasurableEquiv.symm x) ∂volume.toSphere.prod (Measure.volumeIoiPow (Module.finrank ℝ Space - 1)) = ∫ (x : ↑(Metric.sphere 0 1) × ↑(Set.Ioi 0)), ∫ (u : Space), f (‖↑((homeomorphUnitSphereProd Space).toMeasurableEquiv.symm x)‖ • u) ∂directions ∂volume.toSphere.prod (Measure.volumeIoiPow (Module.finrank ℝ Space - 1))
  refine (integral_prod_symm _ int).trans ?_
  --> ⊢ ∫ (y : ↑(Set.Ioi 0)), ∫ (x : ↑(Metric.sphere 0 1)), ((f ∘ Subtype.val) ∘ ⇑…) (x, y) ∂volume.toSphere ∂Measure.volumeIoiPow (Module.finrank ℝ Space - 1) = …
  have hr (r : Set.Ioi (0 : ℝ)) : |r.1| = r := abs_of_pos r.2
  simp [norm_smul, hr, -Measure.toSphere_real_apply_univ, -real_smul,
    integral_fun_snd fun r : Set.Ioi (0 : ℝ) => ∫ u, f (r.1 • u) ∂directions]
  --> ⊢ ∫ (y : ↑(Set.Ioi 0)), ∫ (x : ↑(Metric.sphere 0 1)), f (↑y • ↑x) ∂volume.toSphere ∂Measure.volumeIoiPow 2 = volume.toSphere.real Set.univ • ∫ (y : ↑(Set.Ioi 0)), ∫ (u : Space), f (↑y • u) ∂directions ∂Measure.volumeIoiPow 2
  simp only [directions, integral_smul_measure, integral_smul, ENNReal.toReal_inv,
    (MeasurableEmbedding.subtype_coe Metric.isClosed_sphere.measurableSet).integral_map]
  --> ⊢ … = volume.toSphere.real Set.univ • (volume.toSphere Set.univ).toReal⁻¹ • ∫ (a : ↑(Set.Ioi 0)), ∫ (x : { x // x ∈ Metric.sphere 0 1 }), f (↑a • ↑x) ∂volume.toSphere ∂Measure.volumeIoiPow 2
  exact (smul_inv_smul₀ measureReal_univ_ne_zero _).symm

theorem besselLead_eq (n : ℕ) : besselLead n = (oddFactorial n)⁻¹ := by
  induction n with
  --> ⊢ besselLead 0 = (oddFactorial 0)⁻¹
  | zero => simp [besselLead]
  --> ih : besselLead n = (oddFactorial n)⁻¹  ⊢ besselLead (n + 1) = (oddFactorial (n + 1))⁻¹
  | succ n ih => rw [besselLead_succ, oddFactorial_succ, ih, mul_inv, div_eq_mul_inv]

/-- A plane wave can be averaged over the directions term by term. -/
theorem hasSum_average_cexp {f : Space → ℝ} (hf : Continuous f) (y : Space) :
    HasSum (fun d : ℕ => I ^ d / d.factorial * (∫ u, ⟪y, u⟫ ^ d * f u ∂directions : ℝ))
      (∫ u, cexp (I * ⟪y, u⟫) * f u ∂directions) := by
  have series (z : ℂ) : HasSum (fun d : ℕ => z ^ d / d.factorial) (cexp z) :=
    exp_eq_exp_ℂ ▸ NormedSpace.expSeries_div_hasSum_exp z
  simp only [← integral_complex_ofReal, ← integral_const_mul]
  --> ⊢ HasSum (fun d => ∫ (a : Space), I ^ d / ↑d.factorial * ↑(⟪y, a⟫ ^ d * f a) ∂directions) …
  refine hasSum_integral_of_dominated_convergence (fun d u => ‖y‖ ^ d / d.factorial * |f u|)
    (fun _ => Continuous.aestronglyMeasurable (by fun_prop))
    (fun d => ae_directions.mono fun u hu => ?_)
    (.of_forall fun _ => (Real.summable_pow_div_factorial _).mul_right _)
    (by simpa only [tsum_mul_right] using integrable_directions) (.of_forall fun u => ?_)
  --> d : ℕ;  u : Space;  hu : ‖u‖ = 1
  --> ⊢ ‖I ^ d / ↑d.factorial * ↑(⟪y, u⟫ ^ d * f u)‖ ≤ ‖y‖ ^ d / ↑d.factorial * |f u|
  · simp
    --> ⊢ (↑d.factorial)⁻¹ * (|⟪y, u⟫| ^ d * |f u|) ≤ ‖y‖ ^ d / ↑d.factorial * |f u|
    grw [abs_real_inner_le_norm, hu, mul_one, div_eq_inv_mul, mul_assoc]
  --> u : Space
  --> ⊢ HasSum (fun n => I ^ n / ↑n.factorial * ↑(⟪y, u⟫ ^ n * f u)) (cexp (I * ↑⟪y, u⟫) * ↑(f u))
  · exact ((series (I * ⟪y, u⟫)).mul_right (f u : ℂ)).congr_fun fun d => by push_cast; /-> d : ℕ  ⊢ I ^ d / ↑d.factorial * (↑⟪y, u⟫ ^ d * ↑(f u)) = (I * ↑⟪y, u⟫) ^ d / ↑d.factorial * ↑(f u) -/ ring

/-- Recognises the power series of a spherical Bessel function. -/
theorem eq_besselRed_mul {r : ℝ} {c s : ℂ} (hr : 0 ≤ r) (h : HasSum (besselTerm l r · * c) s) :
    s = besselRed l r * c := by
  have small := h.summable.tendsto_atTop_zero.norm
  --> small : Tendsto (fun x => ‖↑(besselTerm l r x) * c‖) atTop (𝓝 ‖0‖)
  rw [norm_zero] at small
  --> small : Tendsto (fun x => ‖↑(besselTerm l r x) * c‖) atTop (𝓝 0)
  refine tendsto_nhds_unique h.tendsto_sum_nat ?_
  --> ⊢ Tendsto (fun n => ∑ i ∈ range n, ↑(besselTerm l r i) * c) atTop (𝓝 (↑(besselRed l r) * c))
  rw [← tendsto_sub_nhds_zero_iff]
  --> ⊢ Tendsto (fun x => ∑ i ∈ range x, ↑(besselTerm l r i) * c - ↑(besselRed l r) * c) atTop (𝓝 0)
  refine squeeze_zero_norm (fun K => ?_) small
  --> K : ℕ  ⊢ ‖∑ i ∈ range K, ↑(besselTerm l r i) * c - ↑(besselRed l r) * c‖ ≤ ‖↑(besselTerm l r K) * c‖
  grw [← sum_mul, ← sub_mul, norm_mul, ← ofReal_sum, ← ofReal_sub, norm_real, Real.norm_eq_abs,
    abs_sub_comm, abs_besselRed_sub_sum_le l _ K hr, le_abs_self ((-1) ^ K * _)]
  --> ⊢ |(-1) ^ K * besselTerm l r K| * ‖c‖ ≤ ‖↑(besselTerm l r K) * c‖
  simp

/-- **Rayleigh's expansion** of a plane wave. -/
theorem average_cexp_mul (l : ℕ) (m : ℤ) (y : Space) :
    ∫ u, cexp (I * ⟪y, u⟫) * harmonic l m u ∂directions =
      besselRed l ‖y‖ * (I ^ l * harmonic l m y) := by
  -- Expand a power of the cosine in harmonics.
  have moment (d) : ∫ u, ⟪y, u⟫ ^ d * harmonic l m u ∂directions =
      ∑ n ∈ range (d / 2 + 1), d.factorial / radialNorm n (d - 2 * n) * (‖y‖ ^ 2) ^ n *
        if d - 2 * n = l then harmonic l m y else 0 := by
    simp (disch := fun_prop) only [← average_zonal_mul, ← integral_const_mul, ← average_sum]
    --> ⊢ … = ∫ (u : Space), ∑ i ∈ range (d / 2 + 1), ↑d.factorial / radialNorm i (d - 2 * i) * (‖y‖ ^ 2) ^ i * (zonal (d - 2 * i) y u * harmonic l m u) ∂directions
    exact average_congr fun u hu => by simp [inner_pow_eq_sum, hu, sum_mul, mul_assoc]
  -- Only the powers `2 n + l` contribute, and they give the series of Bessel's function.
  refine eq_besselRed_mul (norm_nonneg y)
    (((Function.Injective.hasSum_iff (g := (2 * · + l)) (fun _ _ => by simp) fun d hd => ?_).2
      (hasSum_average_cexp (continuous_harmonic l m) y)).congr_fun fun n => ?_)
  --> d : ℕ;  hd : d ∉ Set.range fun x => 2 * x + l
  --> ⊢ I ^ d / ↑d.factorial * ↑(∫ (u : Space), ⟪y, u⟫ ^ d * harmonic l m u ∂directions) = 0
  · rw [moment, sum_eq_zero fun n hn => by
      --> n : ℕ;  hn : n ∈ range (d / 2 + 1)
      --> ⊢ (↑d.factorial / radialNorm n (d - 2 * n) * (‖y‖ ^ 2) ^ n * if d - 2 * n = l then harmonic l m y else 0) = 0
      rw [ite_eq_right fun _ => hd ⟨n, by simp at hn ⊢; omega⟩, mul_zero], ofReal_zero, mul_zero]
  --> n : ℕ
  --> ⊢ ↑(besselTerm l ‖y‖ n) * (I ^ l * ↑(harmonic l m y)) = ((fun d => I ^ d / ↑d.factorial * ↑(∫ (u : Space), ⟪y, u⟫ ^ d * harmonic l m u ∂directions)) ∘ fun x => 2 * x + l) n
  · rw [Function.comp, moment, sum_eq_single_of_mem n (by simp; omega) fun k hk _ => by
      --> k : ℕ;  hk : k ∈ range ((2 * n + l) / 2 + 1);  x✝ : k ≠ n
      --> ⊢ (↑(2 * n + l).factorial / radialNorm k (2 * n + l - 2 * k) * (‖y‖ ^ 2) ^ k * if 2 * n + l - 2 * k = l then harmonic l m y else 0) = 0
      rw [ite_eq_right (by simp at hk; omega), mul_zero]]
    --> ⊢ … = I ^ (2 * n + l) / ↑(2 * n + l).factorial * ↑(↑(2 * n + l).factorial / radialNorm n (2 * n + l - 2 * n) * (‖y‖ ^ 2) ^ n * if 2 * n + l - 2 * n = l then harmonic l m y else 0)
    have : ((2 * n + l).factorial : ℂ) ≠ 0 := mod_cast Nat.factorial_ne_zero _
    simp [besselTerm, besselLead_eq, radialNorm, pow_add, pow_mul, div_pow, neg_pow (_ ^ 2 : ℂ),
      field]

/-- The Fourier transform of a radial function times a harmonic. -/
theorem integral_radial_mul_cexp {g : ℝ → ℝ} {m : ℤ}
    (h : Integrable fun x => g ‖x‖ * harmonic l m x) (y : Space) :
    ∫ x, (g ‖x‖ * harmonic l m x : ℝ) * cexp (I * ⟪y, x⟫) =
      I ^ l * harmonic l m y *
        (∫ x : Space, g ‖x‖ * (‖x‖ ^ (2 * l) * besselRed l (‖y‖ * ‖x‖)) : ℝ) := by
  rw [integral_eq_average (by exact h.ofReal.mul_bdd (c := 1) (by fun_prop) (by simp)),
    ← integral_complex_ofReal, ← integral_const_mul]
  --> ⊢ ∫ (x : Space), ∫ (u : Space), ↑(g ‖‖x‖ • u‖ * harmonic l m (‖x‖ • u)) * cexp (I * ↑⟪y, ‖x‖ • u⟫) ∂directions = ∫ (a : Space), I ^ l * ↑(harmonic l m y) * ↑(g ‖a‖ * (‖a‖ ^ (2 * l) * besselRed l (‖y‖ * ‖a‖)))
  refine congrArg _ (funext fun x => ?_)
  --> x : Space  ⊢ … = I ^ l * ↑(harmonic l m y) * ↑(g ‖x‖ * (‖x‖ ^ (2 * l) * besselRed l (‖y‖ * ‖x‖)))
  convert congr(g ‖x‖ * ‖x‖ ^ l * $(average_cexp_mul l m (‖x‖ • y))) using 1
  --> ⊢ … = ↑(g ‖x‖) * ↑‖x‖ ^ l * ∫ (u : Space), cexp (I * ↑⟪‖x‖ • y, u⟫) * ↑(harmonic l m u) ∂directions
  · rw [← integral_const_mul]
    --> ⊢ … = ∫ (a : Space), ↑(g ‖x‖) * ↑‖x‖ ^ l * (cexp (I * ↑⟪‖x‖ • y, a⟫) * ↑(harmonic l m a)) ∂directions
    refine average_congr fun u hu => ?_
    --> u : Space;  hu : ‖u‖ = 1  ⊢ … = ↑(g ‖x‖) * ↑‖x‖ ^ l * (cexp (I * ↑⟪‖x‖ • y, u⟫) * ↑(harmonic l m u))
    push_cast [harmonic_smul, norm_smul, norm_norm, hu, real_inner_smul_left, inner_smul_right]
    --> ⊢ ↑(g (‖x‖ * 1)) * (↑‖x‖ ^ l * ↑(harmonic l m u)) * cexp (I * (↑‖x‖ * ↑⟪y, u⟫)) = ↑(g ‖x‖) * ↑‖x‖ ^ l * (cexp (I * (↑‖x‖ * ↑⟪y, u⟫)) * ↑(harmonic l m u))
    ring_nf
  --> ⊢ … = ↑(g ‖x‖) * ↑‖x‖ ^ l * (↑(besselRed l ‖‖x‖ • y‖) * (I ^ l * ↑(harmonic l m (‖x‖ • y))))
  · push_cast [harmonic_smul, norm_smul, norm_norm]
    --> ⊢ I ^ l * ↑(harmonic l m y) * (↑(g ‖x‖) * (↑‖x‖ ^ (2 * l) * ↑(besselRed l (‖y‖ * ‖x‖)))) = ↑(g ‖x‖) * ↑‖x‖ ^ l * (↑(besselRed l (‖x‖ * ‖y‖)) * (I ^ l * (↑‖x‖ ^ l * ↑(harmonic l m y))))
    ring_nf

/-! ### Balls -/

/-- The indicator of `r < R`. -/
def inside (R r : ℝ) : ℝ := if r < R then 1 else 0

theorem decays_inside (R : ℝ) : Decays fun x : Space => inside R ‖x‖ :=
  ⟨.ite (measurable_norm measurableSet_Iio) measurable_const measurable_const, _, 1, one_pos,
    fun x => abs_le_exp_of_support (C := 1) (L := R) (by grind [inside]) (by grind [inside])⟩

theorem integral_inside_mul (hR : 0 ≤ R) (f : ℝ → ℝ) :
    ∫ x : Space, inside R ‖x‖ * f ‖x‖ = 4 * π * ∫ r in 0..R, r ^ 2 * f r := by
  rw [integral_radial fun r => inside R r * f r, intervalIntegral.integral_of_le hR,
    integral_Ioc_eq_integral_Ioo, ← Set.Ioi_inter_Iio, ← setIntegral_indicator measurableSet_Iio,
    ← integral_const_mul]
  --> ⊢ ∫ (r : ℝ) in Set.Ioi 0, 4 * π * r ^ 2 * (inside R r * f r) = ∫ (a : ℝ) in Set.Ioi 0, 4 * π * (Set.Iio R).indicator (fun t => t ^ 2 * f t) a ∂volume
  simp [inside, Set.indicator, mul_assoc]

/-- The Fourier transform of a ball. -/
theorem integral_inside_mul_cexp (hR : 0 ≤ R) (y : Space) :
    ∫ x, inside R ‖x‖ * cexp (I * ⟪y, x⟫) = (4 * π * (R ^ 3 * besselRed 1 (‖y‖ * R)) : ℝ) := by
  have := integral_radial_mul_cexp (g := inside R) (l := 0) (m := 0)
    (by simpa using (decays_inside R).integrable) y
  --> this : ∫ (x : Space), ↑(inside R ‖x‖ * harmonic 0 0 x) * cexp (I * ↑⟪y, x⟫) = I ^ 0 * ↑(harmonic 0 0 y) * ↑(∫ (x : Space), inside R ‖x‖ * (‖x‖ ^ (2 * 0) * besselRed 0 (‖y‖ * ‖x‖)))
  simp only [harmonic_zero, mul_one, mul_zero, pow_zero, one_mul, ofReal_one] at this
  --> this : ∫ (x : Space), ↑(inside R ‖x‖) * cexp (I * ↑⟪y, x⟫) = ↑(∫ (x : Space), inside R ‖x‖ * besselRed 0 (‖y‖ * ‖x‖))
  rw [this, integral_inside_mul hR (besselRed 0 <| ‖y‖ * ·),
    intervalIntegral.integral_eq_sub_of_hasDerivAt
      (fun r _ => ((hasDerivAt_pow 3 r).mul
        ((hasDerivAt_besselRed 1 _).comp r (hasDerivAt_const_mul ‖y‖))).congr_deriv ?_)
      (Continuous.intervalIntegrable (by fun_prop) ..)]
  --> ⊢ ↑(4 * π * (((fun x => x ^ 3) * besselRed 1 ∘ fun y_1 => ‖y‖ * y_1) R - ((fun x => x ^ 3) * besselRed 1 ∘ fun y_1 => ‖y‖ * y_1) 0)) = …
  · simp
  --> r : ℝ;  x✝ : r ∈ Set.uIcc 0 R
  --> ⊢ ↑3 * r ^ (3 - 1) * (besselRed 1 ∘ fun y_1 => ‖y‖ * y_1) r + r ^ 3 * (-(‖y‖ * r) * besselRed (1 + 1) (‖y‖ * r) * ‖y‖) = r ^ 2 * besselRed 0 (‖y‖ * r)
  · simp [besselRed_recurrence 0]
    --> ⊢ 3 * r ^ 2 * besselRed 1 (‖y‖ * r) + -(r ^ 3 * (‖y‖ * r * besselRed 2 (‖y‖ * r) * ‖y‖)) = r ^ 2 * (3 * besselRed 1 (‖y‖ * r) - (‖y‖ * r) ^ 2 * besselRed 2 (‖y‖ * r))
    ring

/-- The integrand for a ball of radius `R`, at the distance `σ` from the origin. -/
def ballIntegrand (n l : ℕ) (σ R r : ℝ) : ℝ :=
  r ^ 2 * radial n l r * (bessel l (σ / 2 * r) * (R ^ 3 * besselRed 1 (R / 2 * r)))

/-- Plancherel's identity, for an orbital and any function `f` with the transform `g`. -/
theorem overlapWith_eq_fourier {f g : Space → ℝ} (hf : Integrable f)
    (hg : ∀ r : Space, ∫ x, f x * cexp (I * ⟪(2⁻¹ : ℝ) • r, x⟫) = g r) (m : ℤ) (c : Space) :
    I ^ l * ((-1) ^ n * √(4 * π) ^ 3 * overlapWith (fun x => f (x + c)) n l m : ℝ) =
      ∫ r, (g r * orbital n l m r : ℝ) * cexp (I * ⟪(-2⁻¹ : ℝ) • c, r⟫) := by
  have int : Integrable (Function.uncurry fun x r : Space =>
      (f x * orbital n l m r : ℝ) * cexp (I * ⟪(2⁻¹ : ℝ) • (x - c), r⟫)) (.prod volume volume) :=
    (hf.mul_prod (decays_orbital n l m).hasIntegral.integrable).ofReal.mul_bdd (c := 1)
      (Continuous.aestronglyMeasurable (by fun_prop))
      (.of_forall fun _ => (norm_exp_I_mul_ofReal _).le)
  refine .trans ?_ ((integral_integral_swap int).trans (congrArg _ (funext fun r => ?_)))
  --> ⊢ … = ∫ (x : Space) (y : Space), ↑(f x * orbital n l m y) * cexp (I * ↑⟪2⁻¹ • (x - c), y⟫)
  · rw [overlapWith, ← integral_sub_right_eq_self _ c, ← integral_const_mul,
      ← integral_complex_ofReal, ← integral_const_mul]
    --> ⊢ ∫ (a : Space), I ^ l * ↑((-1) ^ n * √(4 * π) ^ 3 * (f (a - c + c) * orbital n l m (a - c))) ∂volume = …
    refine congrArg _ (funext fun x => ?_)
    --> x : Space
    --> ⊢ I ^ l * ↑((-1) ^ n * √(4 * π) ^ 3 * (f (x - c + c) * orbital n l m (x - c))) = ∫ (y : Space), …
    simp only [ofReal_mul, mul_assoc, integral_const_mul, integral_orbital_mul_cexp, sub_add_cancel,
      smul_inv_smul₀ (two_ne_zero' ℝ)]
    --> ⊢ I ^ l * (↑((-1) ^ n) * (↑(√(4 * π) ^ 3) * (↑(f x) * ↑(orbital n l m (x - c))))) = ↑(f x) * (I ^ l * (↑((-1) ^ n) * (↑(√(4 * π) ^ 3) * ↑(orbital n l m (x - c)))))
    ring
  --> r : Space  ⊢ ∫ (x : Space), ↑(f x * orbital n l m r) * cexp (I * ↑⟪2⁻¹ • (x - c), r⟫) = …
  · rw [ofReal_mul, ← hg, mul_assoc, ← integral_mul_const]
    --> ⊢ … = ∫ (a : Space), ↑(f a) * cexp (I * ↑⟪2⁻¹ • r, a⟫) * (↑(orbital n l m r) * cexp (I * ↑⟪-2⁻¹ • c, r⟫))
    refine congrArg _ (funext fun x => ?_)
    --> x : Space  ⊢ … = ↑(f x) * cexp (I * ↑⟪2⁻¹ • r, x⟫) * …
    rw [mul_mul_mul_comm, ← exp_add]
    --> ⊢ … = ↑(f x) * ↑(orbital n l m r) * cexp (I * ↑⟪2⁻¹ • r, x⟫ + I * ↑⟪-2⁻¹ • c, r⟫)
    push_cast [real_inner_smul_left, inner_sub_left, real_inner_comm r x]
    --> ⊢ ↑(f x) * ↑(orbital n l m r) * cexp (I * (2⁻¹ * (↑⟪r, x⟫ - ↑⟪c, r⟫))) = ↑(f x) * ↑(orbital n l m r) * cexp (I * (2⁻¹ * ↑⟪r, x⟫) + I * (-2⁻¹ * ↑⟪c, r⟫))
    ring_nf

/-- **The overlap with a ball** of radius `R`, whose centre is on the axis. -/
theorem overlapWith_ball (hσ : 0 ≤ σ) (hR : 0 ≤ R) (n l : ℕ) (m : ℤ) :
    overlapWith (fun x => inside R ‖x + σ • polarAxis‖) n l m =
      (-1) ^ (n + l) * harmonic l m polarAxis * √(4 * π) *
        ∫ r in .Ioi 0, ballIntegrand n l σ R r := by
  let g (r : ℝ) := 4 * π * (R ^ 3 * besselRed 1 (R / 2 * r))
  have bounded : IsMultiplier fun x : Space => besselRed 1 (R / 2 * ‖x‖) :=
    ⟨by fun_prop, _, fun _ => abs_besselRed_le ..⟩
  -- We integrate the Fourier transforms instead, where the displacement is a plane wave.
  have key := overlapWith_eq_fourier (n := n) (l := l) (g := (g ‖·‖)) (decays_inside R).integrable
    (fun r => by rw [integral_inside_mul_cexp hR, norm_smul]; norm_num [g]; ring_nf; simp) m
    (σ • polarAxis)
  --> key : I ^ l * ↑((-1) ^ n * √(4 * π) ^ 3 * overlapWith (fun x => inside R ‖x + σ • polarAxis‖) n l m) = ∫ (r : Space), ↑(g ‖r‖ * orbital n l m r) * cexp (I * ↑⟪-2⁻¹ • σ • polarAxis, r⟫)
  simp only [orbital, ← mul_assoc (g _)] at key
  -- Rayleigh's expansion does the integral over directions.
  --> key : … = ∫ (r : Space), ↑(g ‖r‖ * profile n l (‖r‖ ^ 2) * harmonic l m r) * …
  rw [integral_radial_mul_cexp (g := fun r => g r * profile n l (r ^ 2))
      (((bounded.map fun j => 4 * π * (R ^ 3 * j)).mul (decays_orbital n l m)).congr
        fun _ => mul_assoc ..).integrable, mul_assoc (I ^ l),
    ← ofReal_mul, mul_right_inj' (pow_ne_zero l I_ne_zero), ofReal_inj, smul_smul, harmonic_smul,
    show ‖(-2⁻¹ * σ) • polarAxis‖ = σ / 2 by simp [norm_smul, abs_of_nonneg hσ, inv_mul_eq_div],
    integral_radial fun r =>
      g r * profile n l (r ^ 2) * (r ^ (2 * l) * besselRed l (σ / 2 * r))] at key
  --> key : (-1) ^ n * √(4 * π) ^ 3 * … = (-2⁻¹ * σ) ^ l * harmonic l m polarAxis * ∫ (r : ℝ) in Set.Ioi 0, 4 * π * r ^ 2 * (g r * profile n l (r ^ 2) * (r ^ (2 * l) * besselRed l (σ / 2 * r)))
  have root : √(4 * π) ^ 4 = (4 * π) ^ 2 := by rw [pow_mul _ 2 2, Real.sq_sqrt (by positivity)]
  refine mul_left_cancel₀ (by positivity) (key.trans ?_)
  --> ⊢ (-2⁻¹ * σ) ^ l * harmonic l m polarAxis * ∫ (r : ℝ) in Set.Ioi 0, 4 * π * r ^ 2 * (g r * profile n l (r ^ 2) * (r ^ (2 * l) * besselRed l (σ / 2 * r))) = (-1) ^ n * √(4 * π) ^ 3 * (… * …)
  simp only [← integral_const_mul]
  --> ⊢ ∫ (a : ℝ) in Set.Ioi 0, … * (4 * π * a ^ 2 * (g a * profile n l (a ^ 2) * (a ^ (2 * l) * besselRed l (σ / 2 * a)))) = ∫ (a : ℝ) in Set.Ioi 0, (-1) ^ n * √(4 * π) ^ 3 * (… * ballIntegrand n l σ R a)
  refine congrArg _ (funext fun r => ?_)
  --> r : ℝ
  --> ⊢ … * (4 * π * r ^ 2 * (g r * profile n l (r ^ 2) * (r ^ (2 * l) * besselRed l (σ / 2 * r)))) = (-1) ^ n * √(4 * π) ^ 3 * (… * ballIntegrand n l σ R r)
  trans ((-1) ^ n) ^ 2 * √(4 * π) ^ 4 * (-1) ^ l * harmonic l m polarAxis * ballIntegrand n l σ R r
  --> ⊢ … = ((-1) ^ n) ^ 2 * √(4 * π) ^ 4 * (-1) ^ l * harmonic l m polarAxis * ballIntegrand n l σ R r
  · rw [pow_right_comm, neg_one_sq, one_pow, root, neg_mul, neg_pow, ballIntegrand, bessel, radial]
    --> ⊢ (-1) ^ l * (2⁻¹ * σ) ^ l * harmonic l m polarAxis * … = 1 * (4 * π) ^ 2 * (-1) ^ l * harmonic l m polarAxis * (r ^ 2 * (r ^ l * profile n l (r ^ 2)) * ((σ / 2 * r) ^ l * besselRed l (σ / 2 * r) * (R ^ 3 * besselRed 1 (R / 2 * r))))
    ring
  --> ⊢ ((-1) ^ n) ^ 2 * √(4 * π) ^ 4 * (-1) ^ l * harmonic l m polarAxis * ballIntegrand n l σ R r = …
  · ring

/-- An orbital is its own Fourier transform, up to a sign, which gives its integral. -/
theorem overlapWith_one (n l : ℕ) (m : ℤ) :
    overlapWith (fun _ => 1) n l m =
      (-1) ^ (n + l) * harmonic l m polarAxis * √(4 * π) * (4 * π * radial n l 0) := by
  have := integral_orbital_mul_cexp n l m ((0 : ℝ) • polarAxis)
  --> this : ∫ (x : Space), ↑(orbital n l m x) * cexp (I * ↑⟪0 • polarAxis, x⟫) = I ^ l * ↑((-1) ^ n * √(4 * π) ^ 3 * orbital n l m (2 • 0 • polarAxis))
  rw [smul_smul, orbital_smul _ _ _ _ norm_polarAxis, pow_succ,
    Real.sq_sqrt (by positivity)] at this
  --> this : … = I ^ l * ↑((-1) ^ n * (4 * π * √(4 * π)) * (radial n l (2 * 0) * harmonic l m polarAxis))
  simp only [zero_smul, inner_zero_left, ofReal_zero, mul_zero, exp_zero, mul_one] at this
  --> this : ∫ (x : Space), ↑(orbital n l m x) = I ^ l * ↑((-1) ^ n * (4 * π * √(4 * π)) * (radial n l 0 * harmonic l m polarAxis))
  simp only [← ofReal_inj, overlapWith, one_mul, ← integral_complex_ofReal, this]
  --> ⊢ I ^ l * ↑((-1) ^ n * (4 * π * √(4 * π)) * (radial n l 0 * harmonic l m polarAxis)) = ↑(… * (4 * π * radial n l 0))
  obtain _ | l := l
  --> this : ∫ (x : Space), ↑(orbital n 0 m x) = I ^ 0 * ↑((-1) ^ n * (4 * π * √(4 * π)) * (radial n 0 0 * harmonic 0 m polarAxis))
  --> ⊢ I ^ 0 * ↑((-1) ^ n * (4 * π * √(4 * π)) * (radial n 0 0 * harmonic 0 m polarAxis)) = ↑((-1) ^ (n + 0) * harmonic 0 m polarAxis * √(4 * π) * (4 * π * radial n 0 0))
  · push_cast
    --> ⊢ I ^ 0 * ((-1) ^ n * (4 * ↑π * ↑√(4 * π)) * (↑(radial n 0 0) * ↑(harmonic 0 m polarAxis))) = (-1) ^ (n + 0) * ↑(harmonic 0 m polarAxis) * ↑√(4 * π) * (4 * ↑π * ↑(radial n 0 0))
    ring
  --> this : ∫ (x : Space), ↑(orbital n (l + 1) m x) = I ^ (l + 1) * ↑((-1) ^ n * (4 * π * √(4 * π)) * (radial n (l + 1) 0 * harmonic (l + 1) m polarAxis))
  --> ⊢ I ^ (l + 1) * ↑((-1) ^ n * (4 * π * √(4 * π)) * (radial n (l + 1) 0 * harmonic (l + 1) m polarAxis)) = ↑((-1) ^ (n + (l + 1)) * harmonic (l + 1) m polarAxis * √(4 * π) * (4 * π * radial n (l + 1) 0))
  · simp [radial]

/-- A bound on `ballIntegrand` in a strip of height `Y`, for degrees up to `d` and distances up to
`σ`. -/
def ballGrowth (d : ℕ) (σ R Y : ℝ) : ℝ :=
  100 * R ^ 3 * 2 ^ d * rexp (0.43 * Y ^ 2 + (σ + R) / 2 * Y)

/-- A bound in a strip, for a function that grows no faster than a plane wave. -/
theorem inStrip_wave {F : ℂ → ℂ} {f : ℝ → ℝ} {c c' : ℝ} (hY : 0 < Y) (diff : Differentiable ℂ F)
    (eq : ∀ r, f r = F r) (le : ∀ z, ‖F z‖ ≤ rexp |z.im|) (hc : |c| ≤ c') :
    InStrip Y (fun _ => rexp (c' / 2 * Y)) fun r => f (c / 2 * r) :=
  .of_entire (g := fun z => F ((c / 2 : ℝ) * z)) hY (by fun_prop) (by simp [eq]) fun z hz => by
    --> ⊢ ‖F (↑(c / 2) * z)‖ ≤ (fun x => rexp (c' / 2 * Y)) z.re
    dsimp only
    --> ⊢ ‖F (↑(c / 2) * z)‖ ≤ rexp (c' / 2 * Y)
    grw [le, im_ofReal_mul, abs_mul, hz, abs_div, hc, abs_two]

/-- The integrand has a Gaussian envelope in a strip. -/
theorem inStrip_ballIntegrand {σ' : ℝ} (h : 2 * n + l ≤ d) (hσ : |σ| ≤ σ') (hR : 0 ≤ R)
    (hY : 0 < Y) :
    InStrip Y (fun r => ballGrowth d σ' R Y * rexp (-0.14 * r ^ 2)) (ballIntegrand n l σ R) := by
  have shift := inStrip_wave hY (differentiable_cbessel l) (ofReal_bessel l) (norm_cbessel_le l) hσ
  --> shift : InStrip Y (fun x => rexp (σ' / 2 * Y)) fun r => bessel l (σ / 2 * r)
  have ball := inStrip_wave hY (differentiable_cbesselRed 1) (ofReal_besselRed 1)
    (fun z => (norm_cbesselRed_le 1 z).trans
      (mul_le_of_le_one_left (by positivity) (by norm_num [besselLead])))
    (abs_of_nonneg hR).le
  --> ball : InStrip Y (fun x => rexp (R / 2 * Y)) fun r => besselRed 1 (R / 2 * r)
  have all := ((inStrip_sq_exp hY).mul (inStrip_radial_wide hY h 1)).mul
    (shift.mul (ball.const_mul (abs_of_nonneg (pow_nonneg hR 3)).le))
  --> all : InStrip Y (fun x => 100 * (rexp (1e-2 * Y ^ 2) * rexp (1e-2 * x ^ 2)) * (2 ^ d * rexp (0.42 * (1 * Y) ^ 2) * rexp (-0.15 * (1 * x) ^ 2)) * (rexp (σ' / 2 * Y) * (R ^ 3 * rexp (R / 2 * Y)))) fun x => x ^ 2 * radial n l (1 * x) * (bessel l (σ / 2 * x) * (R ^ 3 * besselRed 1 (R / 2 * x)))
  simp only [one_mul] at all
  --> all : InStrip Y (fun x => … * (2 ^ d * rexp (0.42 * Y ^ 2) * rexp (-0.15 * x ^ 2)) * …) fun x => x ^ 2 * radial n l x * …
  refine all.mono fun r => le_of_eq ?_
  --> r : ℝ
  --> ⊢ 100 * (rexp (1e-2 * Y ^ 2) * rexp (1e-2 * r ^ 2)) * (2 ^ d * rexp (0.42 * Y ^ 2) * rexp (-0.15 * r ^ 2)) * (rexp (σ' / 2 * Y) * (R ^ 3 * rexp (R / 2 * Y))) = …
  simp only [ballGrowth, mul_assoc, mul_left_comm (rexp _) (_ ^ _), ← Real.exp_add]
  --> ⊢ 100 * (2 ^ d * (R ^ 3 * rexp (1e-2 * Y ^ 2 + 1e-2 * r ^ 2 + (0.42 * Y ^ 2 + -0.15 * r ^ 2) + (σ' / 2 * Y + R / 2 * Y)))) = 100 * (R ^ 3 * (2 ^ d * rexp (0.43 * Y ^ 2 + (σ' + R) / 2 * Y + -0.14 * r ^ 2)))
  ring_nf

theorem ballIntegrand_neg (r : ℝ) : ballIntegrand n l σ R (-r) = ballIntegrand n l σ R r := by
  simp only [ballIntegrand, mul_neg, bessel_neg, radial_neg, besselRed, ofReal_neg, cbesselRed_neg]
  --> ⊢ (-r) ^ 2 * ((-1) ^ l * radial n l r) * ((-1) ^ l * bessel l (σ / 2 * r) * (R ^ 3 * (cbesselRed 1 ↑(R / 2 * r)).re)) = r ^ 2 * radial n l r * (bessel l (σ / 2 * r) * (R ^ 3 * (cbesselRed 1 ↑(R / 2 * r)).re))
  obtain h | h := neg_one_pow_eq_or ℝ l <;> simp [h]

end Jellium.Oscillator

end

end Jellium.Math.Invariants.Balls

section Jellium.Math.Invariants.Steps

/-!
# Radial step functions

We cut the radii into *cells*. A function that is constant on each is a sum of balls, which gives
its overlaps with the orbitals. We need them around any point on the axis for the propagator of a
cubic square (`AreEdges.overlapWith_eq`), and around the origin for its constant term
(`AreEdges.integral_mul_profile`).
-/

open Finset MeasureTheory Real
open scoped Shortcuts

noncomputable section

namespace Jellium.Oscillator

variable {edge v : ℕ → ℝ} {C c n l : ℕ} {r a σ : ℝ}

/-- The number of the cell that contains `r`. The cell `c` starts at `edge c`, and the last one,
`C`, has no end. -/
def cellAt (edge : ℕ → ℝ) (C : ℕ) (r : ℝ) : ℕ := Nat.findGreatest (edge · ≤ r) C

theorem cellAt_lt : cellAt edge C r < C + 1 := Nat.lt_succ_of_le (Nat.findGreatest_le _)

theorem isMultiplier_step (v : ℕ → ℝ) : IsMultiplier fun r => v (cellAt edge C r) :=
  ⟨measurable_from_nat.comp (measurable_findGreatest fun _ _ => measurableSet_Ici), _,
    fun _ => single_le_sum (f := (|v ·|)) (by simp) (mem_range.2 cellAt_lt)⟩

theorem cellAt_spec (h : edge 0 ≤ r) (C : ℕ) :
    edge (cellAt edge C r) ≤ r ∧
    (cellAt edge C r = C ∨ cellAt edge C r < C ∧ r < edge (cellAt edge C r + 1)) :=
  ⟨Nat.findGreatest_spec (P := (edge · ≤ r)) C.zero_le h,
    (Nat.findGreatest_le C).eq_or_lt.imp_right fun lt =>
      ⟨lt, not_le.1 (Nat.findGreatest_is_greatest (P := (edge · ≤ r)) (Nat.lt_succ_self _) lt)⟩⟩

/-- A step function is a sum of balls. -/
theorem apply_cellAt (h : ∀ c < C, edge c < edge (c + 1)) (v : ℕ → ℝ) (r : ℝ) :
    v (cellAt edge C r) = v C + ∑ c ∈ range C, (v c - v (c + 1)) * inside (edge (c + 1)) r := by
  induction C with
  --> h : ∀ c < 0, edge c < edge (c + 1)
  --> ⊢ v (cellAt edge 0 r) = v 0 + ∑ c ∈ range 0, (v c - v (c + 1)) * inside (edge (c + 1)) r
  | zero => simp [cellAt]
  | succ C ih =>
    --> ih : (∀ c < C, edge c < edge (c + 1)) → v (cellAt edge C r) = v C + ∑ c ∈ range C, (v c - v (c + 1)) * inside (edge (c + 1)) r
    --> h : ∀ c < C + 1, edge c < edge (c + 1)
    --> ⊢ v (cellAt edge (C + 1) r) = v (C + 1) + ∑ c ∈ range (C + 1), (v c - v (c + 1)) * inside (edge (c + 1)) r
    rw [sum_range_succ, ← sub_eq_of_eq_add' (ih fun c hc => h c (by omega)), cellAt, cellAt,
      Nat.findGreatest_succ]
    --> ⊢ v (if edge (C + 1) ≤ r then C + 1 else Nat.findGreatest (fun x => edge x ≤ r) C) = v (C + 1) + (v (Nat.findGreatest (fun x => edge x ≤ r) C) - v C + (v C - v (C + 1)) * inside (edge (C + 1)) r)
    split_ifs with le
    --> le : edge (C + 1) ≤ r
    --> ⊢ v (C + 1) = v (C + 1) + (v (Nat.findGreatest (fun x => edge x ≤ r) C) - v C + (v C - v (C + 1)) * inside (edge (C + 1)) r)
    · simp [inside, le.not_gt,
        Nat.findGreatest_eq (P := (edge · ≤ r)) ((h C C.lt_succ_self).le.trans le)]
    --> le : ¬edge (C + 1) ≤ r  ⊢ … = v (C + 1) + (v (Nat.findGreatest (fun x => edge x ≤ r) C) - v C + …)
    · simp [inside, not_le.1 le]

/-- A Gaussian moment of the step function with the values `v`, if the last of these is zero. -/
def stepMoment (edge : ℕ → ℝ) (C : ℕ) (v : ℕ → ℝ) (k : ℕ) : ℝ :=
  ∑ c ∈ range C, (v c - v (c + 1)) * ∫ r in 0..edge (c + 1), r ^ (2 * k) * exp (-r ^ 2 / 2)

theorem stepMoment_zero : stepMoment edge C v 0 =
    ∑ c ∈ range C, (v c - v (c + 1)) * (edge (c + 1) * Numerics.boys 0 (edge (c + 1) ^ 2 / 2)) := by
  refine sum_congr rfl fun c _ => congrArg _ (.symm ?_)
  --> c : ℕ;  x✝ : c ∈ range C
  --> ⊢ edge (c + 1) * … = ∫ (r : ℝ) in 0..edge (c + 1), r ^ (2 * 0) * rexp (-r ^ 2 / 2)
  have := intervalIntegral.smul_integral_comp_mul_left (a := 0) (b := 1)
    (fun r => exp (-r ^ 2 / 2)) (edge (c + 1))
  --> this : edge (c + 1) • ∫ (x : ℝ) in 0..1, rexp (-(edge (c + 1) * x) ^ 2 / 2) = ∫ (x : ℝ) in edge (c + 1) * 0..edge (c + 1) * 1, rexp (-x ^ 2 / 2)
  simpa [Numerics.boys, mul_pow, neg_div, mul_div_right_comm] using this

/-- Integration by parts lowers the power in a Gaussian moment. -/
theorem stepMoment_succ (k : ℕ) :
    stepMoment edge C v (k + 1) = (2 * k + 1 : ℕ) * stepMoment edge C v k -
      ∑ c ∈ range C,
        (v c - v (c + 1)) * (edge (c + 1) ^ (2 * k + 1) * exp (-edge (c + 1) ^ 2 / 2)) := by
  simp only [stepMoment, mul_sum, ← sum_sub_distrib]
  --> ⊢ ∑ c ∈ range C, (v c - v (c + 1)) * ∫ (r : ℝ) in 0..edge (c + 1), r ^ (2 * (k + 1)) * rexp (-r ^ 2 / 2) = ∑ x ∈ range C, (↑(2 * k + 1) * ((v x - v (x + 1)) * ∫ (r : ℝ) in 0..edge (x + 1), r ^ (2 * k) * rexp (-r ^ 2 / 2)) - (v x - v (x + 1)) * (edge (x + 1) ^ (2 * k + 1) * rexp (-edge (x + 1) ^ 2 / 2)))
  refine sum_congr rfl fun c _ => ?_
  --> c : ℕ;  x✝ : c ∈ range C
  --> ⊢ … = ↑(2 * k + 1) * ((v c - v (c + 1)) * ∫ (r : ℝ) in 0..edge (c + 1), r ^ (2 * k) * rexp (-r ^ 2 / 2)) - (v c - v (c + 1)) * (edge (c + 1) ^ (2 * k + 1) * rexp (-edge (c + 1) ^ 2 / 2))
  have parts := intervalIntegral.integral_mul_deriv_eq_deriv_mul (a := 0) (b := edge (c + 1))
    (fun r _ => hasDerivAt_pow (2 * k + 1) r)
    (fun r _ => ((hasDerivAt_pow 2 r).fun_neg.div_const 2).exp)
    (Continuous.intervalIntegrable (by fun_prop) ..)
    (Continuous.intervalIntegrable (by fun_prop) ..)
  --> parts : ∫ (x : ℝ) in 0..edge (c + 1), x ^ (2 * k + 1) * (rexp (-x ^ 2 / 2) * (-(↑2 * x ^ (2 - 1)) / 2)) = edge (c + 1) ^ (2 * k + 1) * rexp (-edge (c + 1) ^ 2 / 2) - 0 ^ (2 * k + 1) * rexp (-0 ^ 2 / 2) - ∫ (x : ℝ) in 0..edge (c + 1), ↑(2 * k + 1) * x ^ (2 * k + 1 - 1) * rexp (-x ^ 2 / 2)
  rw [intervalIntegral.integral_congr (g := fun r => -(r ^ (2 * (k + 1)) * exp (-r ^ 2 / 2)))
    fun r _ => by push_cast; ring] at parts
  --> parts : ∫ (x : ℝ) in 0..edge (c + 1), -(x ^ (2 * (k + 1)) * rexp (-x ^ 2 / 2)) = …
  simp only [intervalIntegral.integral_neg, mul_assoc, intervalIntegral.integral_const_mul,
    Nat.add_sub_cancel] at parts
  --> parts : -∫ (x : ℝ) in 0..edge (c + 1), x ^ (2 * (k + 1)) * rexp (-x ^ 2 / 2) = … - ↑(2 * k + 1) * ∫ (x : ℝ) in 0..edge (c + 1), x ^ (2 * k) * rexp (-x ^ 2 / 2)
  linear_combination (v (c + 1) - v c) * parts

/-- The edges of the cells start at zero, and increase. -/
structure AreEdges (edge : ℕ → ℝ) (C : ℕ) : Prop where
  zero : edge 0 = 0
  lt : ∀ c < C, edge c < edge (c + 1)

namespace AreEdges

variable (h : AreEdges edge C)
include h

theorem nonneg : ∀ c ≤ C, 0 ≤ edge c
  | 0, _ => h.zero.ge
  | c + 1, hc => (nonneg c (by omega)).trans (h.lt c hc).le

theorem pos (hc : c ∈ range C) : 0 < edge (c + 1) :=
  (h.nonneg c (mem_range_le hc)).trans_lt (h.lt c (mem_range.1 hc))

/-- **The overlap of a step function with an orbital**, after we have stretched it by `a` and moved
it by `σ`. There is one radial integral for each ball. -/
theorem overlapWith_eq (v : ℕ → ℝ) (ha : 0 < a) (hσ : 0 ≤ σ) (m : ℤ) :
    overlapWith (fun x => v (cellAt edge C (‖x + σ • polarAxis‖ / a))) n l m =
      (-1) ^ (n + l) * harmonic l m polarAxis * √(4 * π) * (4 * π * v C * radial n l 0 +
        ∑ c ∈ range C,
          (v c - v (c + 1)) * ∫ r in .Ioi 0, ballIntegrand n l σ (a * edge (c + 1)) r) := by
  have sums {w c} (h : IsMultiplier w) (eq : overlapWith w n l m = c) : HasIntegral _ c :=
    ⟨(h.mul (decays_orbital n l m)).integrable, eq⟩
  --> sums : ∀ {w : Space → ℝ} {c : ℝ}, IsMultiplier w → overlapWith w n l m = c → HasIntegral (fun x => w x * orbital n l m x) c
  have last := (sums (.const 1) (overlapWith_one ..)).const_mul (v C)
  --> last : HasIntegral (fun x => v C * (1 * orbital n l m x)) (v C * ((-1) ^ (n + l) * harmonic l m polarAxis * √(4 * π) * (4 * π * radial n l 0)))
  have balls := HasIntegral.sum fun c hc =>
    (sums ((decays_inside _).isMultiplier.comp (· + σ • polarAxis))
      (overlapWith_ball hσ (mul_pos ha (h.pos hc)).le ..)).const_mul (v c - v (c + 1))
  --> balls : HasIntegral (fun x => ∑ i ∈ range C, (v i - v (i + 1)) * (inside (a * edge (i + 1)) ‖x + σ • polarAxis‖ * orbital n l m x)) (∑ i ∈ range C, (v i - v (i + 1)) * ((-1) ^ (n + l) * harmonic l m polarAxis * √(4 * π) * ∫ (r : ℝ) in Set.Ioi 0, ballIntegrand n l σ (a * edge (i + 1)) r))
  refine ((last.add balls).congr (fun x => ?_) ?_).eq
  --> x : Space
  --> ⊢ … x * orbital n l m x = v C * (1 * orbital n l m x) + ∑ i ∈ range C, (v i - v (i + 1)) * (inside (a * edge (i + 1)) ‖x + σ • polarAxis‖ * orbital n l m x)
  · simp only [apply_cellAt h.lt v, add_mul, sum_mul, one_mul, mul_assoc, inside, div_lt_iff₀' ha]
  --> ⊢ … = v C * ((-1) ^ (n + l) * harmonic l m polarAxis * √(4 * π) * (4 * π * radial n l 0)) + ∑ i ∈ range C, (v i - v (i + 1)) * ((-1) ^ (n + l) * harmonic l m polarAxis * √(4 * π) * ∫ (r : ℝ) in Set.Ioi 0, ballIntegrand n l σ (a * edge (i + 1)) r)
  · simp only [mul_left_comm (_ - _), ← mul_sum]
    --> ⊢ … = … + … * ∑ i ∈ range C, (v i - v (i + 1)) * …
    ring

theorem isAxialWeight (v : ℕ → ℝ) (ha : 0 < a) (hσ : 0 ≤ σ) :
    IsAxialWeight fun x => v (cellAt edge C (‖x + σ • polarAxis‖ / a)) :=
  ⟨(isMultiplier_step _).comp _,
    fun hm => by simp [h.overlapWith_eq v ha hσ, harmonic_polarAxis, hm]⟩

variable (last : v C = 0)
include last

theorem decays : Decays fun k : Space => v (cellAt edge C ‖k‖) := by
  simp only [apply_cellAt h.lt v, last, zero_add]
  --> ⊢ Decays fun k => ∑ c ∈ range C, (v c - v (c + 1)) * inside (edge (c + 1)) ‖k‖
  exact .sum _ fun _ _ => (decays_inside _).const_mul _

/-- We can integrate against one ball at a time. -/
theorem hasIntegral_mul (f : ℝ → ℝ) (hf : IsMultiplier fun k : Space => f ‖k‖) :
    HasIntegral (fun k : Space => v (cellAt edge C ‖k‖) * f ‖k‖)
      (∑ c ∈ range C, (v c - v (c + 1)) * (4 * π * ∫ r in 0..edge (c + 1), r ^ 2 * f r)) := by
  simp only [apply_cellAt h.lt v, last, zero_add, sum_mul, mul_assoc (_ - _)]
  --> ⊢ HasIntegral (fun k => ∑ x ∈ range C, (v x - v (x + 1)) * (inside (edge (x + 1)) ‖k‖ * f ‖k‖)) …
  exact .sum fun c hc =>
    .const_mul ⟨hf.integrable (decays_inside _).integrable, integral_inside_mul (h.pos hc).le f⟩ _

theorem hasIntegral :
    HasIntegral (fun k : Space => v (cellAt edge C ‖k‖))
      (∑ c ∈ range C, (v c - v (c + 1)) * (4 * π / 3 * edge (c + 1) ^ 3)) :=
  (h.hasIntegral_mul last (fun _ => 1) (.const 1)).congr (by simp)
    (sum_congr rfl fun _ _ => by simp only [mul_one, integral_pow]; /-> ⊢ (v x✝¹ - v (x✝¹ + 1)) * (4 * π / 3 * edge (x✝¹ + 1) ^ 3) = (v x✝¹ - v (x✝¹ + 1)) * (4 * π * ((edge (x✝¹ + 1) ^ (2 + 1) - 0 ^ (2 + 1)) / (↑2 + 1))) -/ ring)

/-- The overlap with an `s` orbital is a combination of Gaussian moments. -/
theorem integral_mul_profile (n : ℕ) :
    ∫ p : Space, v (cellAt edge C ‖p‖) * profile n 0 (‖√2 • p‖ ^ 2) =
      ∑ k ∈ range (n + 1),
        laguerre n 0 k * (4 * π * gauss 0 * 2 ^ k) * stepMoment edge C v (k + 1) := by
  have bounded := ((decays_profile n 0).dilate √2).isMultiplier
  --> bounded : IsMultiplier fun x => profile n 0 (‖√2 • x‖ ^ 2)
  have powers (r : ℝ) : r ^ 2 * profile n 0 (2 * r ^ 2) =
      ∑ k ∈ range (n + 1),
        laguerre n 0 k * (gauss 0 * 2 ^ k) * (r ^ (2 * (k + 1)) * exp (-r ^ 2 / 2)) := by
    simp only [profile, polynomial, sum_mul, mul_sum, gauss, neg_zero, zero_div, exp_zero]
    --> ⊢ ∑ i ∈ range (n + 1), r ^ 2 * (laguerre n 0 i * (2 * r ^ 2) ^ i * (rexp (-(2 * r ^ 2) / 4) / √(√(2 * π) ^ 3))) = ∑ x ∈ range (n + 1), laguerre n 0 x * (1 / √(√(2 * π) ^ 3) * 2 ^ x) * (r ^ (2 * (x + 1)) * rexp (-r ^ 2 / 2))
    exact sum_congr rfl fun _ _ => by ring_nf
  simp only [norm_smul, mul_pow, norm_eq_abs, sq_abs, sq_sqrt zero_le_two] at bounded ⊢
  --> bounded : IsMultiplier fun x => profile n 0 (2 * ‖x‖ ^ 2)
  --> ⊢ ∫ (p : Space), v (cellAt edge C ‖p‖) * profile n 0 (2 * ‖p‖ ^ 2) = …
  refine (h.hasIntegral_mul last (fun r => profile n 0 (2 * r ^ 2)) bounded).eq.trans ?_
  --> ⊢ ∑ c ∈ range C, (v c - v (c + 1)) * (4 * π * ∫ (r : ℝ) in 0..edge (c + 1), r ^ 2 * profile n 0 (2 * r ^ 2)) = …
  simp (disch := exact fun _ _ => Continuous.intervalIntegrable (by fun_prop) ..) only [powers,
    intervalIntegral.integral_finsetSum, intervalIntegral.integral_const_mul, stepMoment, mul_sum]
  --> ⊢ ∑ x ∈ range C, ∑ i ∈ range (n + 1), (v x - v (x + 1)) * (4 * π * (laguerre n 0 i * (gauss 0 * 2 ^ i) * ∫ (x : ℝ) in 0..edge (x + 1), x ^ (2 * (i + 1)) * rexp (-x ^ 2 / 2))) = ∑ k ∈ range (n + 1), ∑ i ∈ range C, … * ((v i - v (i + 1)) * ∫ (r : ℝ) in 0..edge (i + 1), r ^ (2 * (k + 1)) * rexp (-r ^ 2 / 2))
  exact sum_comm.trans (by congr! 2; /-> a✝¹ : x✝¹ ∈ range (n + 1);  a✝ : x✝ ∈ range C  ⊢ (v x✝ - v (x✝ + 1)) * (4 * π * (laguerre n 0 x✝¹ * (gauss 0 * 2 ^ x✝¹) * ∫ (x : ℝ) in 0..edge (x✝ + 1), x ^ (2 * (x✝¹ + 1)) * rexp (-x ^ 2 / 2))) = laguerre n 0 x✝¹ * (4 * π * gauss 0 * 2 ^ x✝¹) * ((v x✝ - v (x✝ + 1)) * ∫ (r : ℝ) in 0..edge (x✝ + 1), r ^ (2 * (x✝¹ + 1)) * rexp (-r ^ 2 / 2)) -/ ring)

end AreEdges

end Jellium.Oscillator

end

end Jellium.Math.Invariants.Steps

/-!
----------------------------------------------------------------------------------------------------
# Chapter 27. A parquet of squares

The energy is nearly a constant plus a sum of squares, and what doesn't cancel has a small mean.
`Squares.IsValid.le_of_levels` and `HasSizes.cumulant_le` say so for arbitrary kernels, and need no
certificate.

* `Parquet.Dressing`: The dressed electron
* `Parquet.Channels`: The three channels
* `Parquet.Diagrams`: The diagrams, channel by channel
* `Parquet.OneBody`: The mean of a small one-body energy
* `Parquet.Squares`: The sum of the squares
* `Chain.Gram`: Gram kernels
* `Chain.Crossed`: A Gram kernel, seen from another channel
* `Chain.Step`: One link of the chain
* `Chain.Main`: Small kernels have small cumulants
* `Parquet.Indices`: Names for the claims about a tail
* `Parquet.Sizes`: The sizes of the tails
* `Parquet.Tails`: The price of the tails
* `Cusp.Fluctuations`: Fluctuations of charge and spin
* `Cusp.Local`: Pairs that are localised in space
* `Cusp.Fast`: `T2` for a kernel that creates fast electrons
* `Cusp.Dyson`: Dyson's lemma from `T2`
-/

section Jellium.Lower.Parquet.Dressing

/-!
# The dressed electron

Take any *vertex* `W`, *gap* `Δ > 0` and *shift* `γ`. We dress the electron of momentum `p` with

  `X p = ∫ W (p, k₂, k₃, k₄) c†(k₂) c(k₄) c(k₃) / Δ p`,

and let `A = X + (1 - γ) c` and `B = X - γ c`. Then the three-body terms cancel in the positive
operator `∫ Δ (A† A + B B†)`. What remains are the diagrams of second order (`dressed_nonneg`).

The gap enters their two-body terms only under an integral, like a propagator. So it can be sharp at
the Fermi surface, while the vertex and all the two-body terms stay smooth.

We also combine the plasmon square with the squares of a family of one-body operators
(`PlasmonLE.family`). Nothing in this file refers to a basis or to a certificate.
-/

open MeasureTheory Filter
open scoped Topology Shortcuts

noncomputable section

namespace Jellium.Parquet

variable {t : Triple → ℝ} {b d e g γ : Space → ℝ}

/-! ### The diagrams -/

section Diagrams

variable (ν : ℝ) (Δ : Space → ℝ) (W : TwoBody)

/-- The vertex that a fluctuation of spin sees. -/
def spinVertex : TwoBody := fun a b c d => W a b d c

/-- The vertex that a fluctuation of charge sees, if there are `ν` states of spin. -/
def chargeVertex : TwoBody := fun a b c d => ν * W a b c d - W a b d c

/-- Two electrons collide twice. -/
def ladderDiagram : TwoBody := fun a b c d => ∫ p, W p (a + b - p) a b * W p (c + d - p) c d / Δ p

/-- Two electrons exchange a pair of an electron and a hole. -/
def ringDiagram : TwoBody := fun a b c d => ∫ p, W p a (p + a - c) c * W p d (p + d - b) b / Δ p

/-- The two-body terms that are quadratic in the vertex: a ladder, and rings of charge and spin. -/
def diagrams : TwoBody := fun a b c d => ladderDiagram Δ W a b c d +
  ν⁻¹ * (ringDiagram Δ (chargeVertex ν W) a b c d - ringDiagram Δ (spinVertex W) a b c d) -
  ringDiagram Δ (spinVertex W) a b d c

/-- The one-body term that is quadratic in the vertex. -/
def sunsetDiagram (k : Space) : ℝ :=
  ∫ p, ∫ q, W (p + q - k) k p q * chargeVertex ν W (p + q - k) k p q / Δ (p + q - k)

/-- The kernel of the operator `√Δ X`. -/
def cubic : Triple → ℝ := onShell fun a b c d => (√(Δ a))⁻¹ * W a b c d

end Diagrams

variable {ν : ℝ} {Δ : Space → ℝ} {W : TwoBody}

theorem spinTrace_cubic : spinTrace ν (cubic Δ W) = cubic Δ (chargeVertex ν W) := funext fun k => by
  --> ⊢ spinTrace ν (cubic Δ W) k = cubic Δ (chargeVertex ν W) k
  simp only [spinTrace, cubic, onShell, chargeVertex, add_comm k.2.2]
  --> ⊢ ν * ((√(Δ (k.2.1 + k.2.2 - k.1)))⁻¹ * W (k.2.1 + k.2.2 - k.1) k.1 k.2.1 k.2.2) - (√(Δ (k.2.1 + k.2.2 - k.1)))⁻¹ * W (k.2.1 + k.2.2 - k.1) k.1 k.2.2 k.2.1 = (√(Δ (k.2.1 + k.2.2 - k.1)))⁻¹ * (ν * W (k.2.1 + k.2.2 - k.1) k.1 k.2.1 k.2.2 - W (k.2.1 + k.2.2 - k.1) k.1 k.2.2 k.2.1)
  ring

theorem cubic_mul_cubic (pos : ∀ k, 0 < Δ k) {W' : TwoBody} (p : Space) {b c d b' c' d' : Space}
    (h : c + d - b = p := by abel) (h' : c' + d' - b' = p := by abel) :
    cubic Δ W (b, c, d) * cubic Δ W' (b', c', d') = W p b c d * W' p b' c' d' / Δ p := by
  simp only [cubic, onShell, h, h']
  --> ⊢ (√(Δ p))⁻¹ * W p b c d * ((√(Δ p))⁻¹ * W' p b' c' d') = W p b c d * W' p b' c' d' / Δ p
  rw [mul_mul_mul_comm, ← mul_inv, Real.mul_self_sqrt (pos p).le, inv_mul_eq_div]

/-- The channel of an electron and a hole splits into charge and spin. -/
theorem channelProducts_eq (hν : 1 ≤ ν) (ht : Decays t) (a b c d : Space) :
    channelProducts ν t a b c d = (∫ p, t (p, a, b) * t (p, c, d)) +
      ν⁻¹ * ((∫ p, spinTrace ν t (a, p, c) * spinTrace ν t (d, p, b)) -
        ∫ p, t (a, c, p) * t (d, b, p)) -
      ∫ p, t (a, d, p) * t (c, b, p) := by
  have last (a c) := (ht.slice a).slice c
  --> last : ∀ (a c : Space), Decays fun y => t (a, c, y)
  have middle (a c) := (ht.slice a).swap.slice c
  --> middle : ∀ (a c : Space), Decays fun y => t (a, (c, y).2, (c, y).1)
  have := ((((((middle d b).mul (middle a c)).hasIntegral.const_mul ν).sub
    ((middle d b).mul (last a c)).hasIntegral).sub
    ((last d b).mul (middle a c)).hasIntegral).const_mul ν).add
    ((last a c).mul (last d b)).hasIntegral
  rw [(this.congr (g := fun p => spinTrace ν t (a, p, c) * spinTrace ν t (d, p, b))
    (fun p => by simp only [spinTrace]; ring) rfl).eq]
  --> ⊢ channelProducts ν t a b c d = … + ν⁻¹ * ((ν * (((ν * ∫ (x : Space), t (d, (b, x).2, (b, x).1) * t (a, (c, x).2, (c, x).1)) - ∫ (x : Space), t (d, (b, x).2, (b, x).1) * t (a, c, x)) - ∫ (x : Space), t (d, b, x) * t (a, (c, x).2, (c, x).1)) + ∫ (x : Space), t (a, c, x) * t (d, b, x)) - …) - …
  simp only [channelProducts, mul_comm (t (c, b, _))]
  field

/-- The two-body terms of the anticommutator are the second-order diagrams, with the gap as their
energy denominator. -/
theorem channelProducts_cubic (hν : 1 ≤ ν) (ht : Decays (cubic Δ W)) (pos : ∀ k, 0 < Δ k)
    (a b c d : Space) (h : a + b = c + d) :
    channelProducts ν (cubic Δ W) a b c d = diagrams ν Δ W a b c d := by
  have shift {f g : Space → ℝ} (v : Space) (h : ∀ p, f (p + v) = g p) : ∫ p, f p = ∫ p, g p := by
    simp only [← h, integral_add_right_eq_self]
  rw [channelProducts_eq hν ht, spinTrace_cubic, ← integral_neg_eq_self]
  --> ⊢ (∫ (x : Space), cubic Δ W (-x, a, b) * cubic Δ W (-x, c, d)) + ν⁻¹ * ((∫ (p : Space), cubic Δ (chargeVertex ν W) (a, p, c) * cubic Δ (chargeVertex ν W) (d, p, b)) - ∫ (p : Space), cubic Δ W (a, c, p) * cubic Δ W (d, b, p)) - ∫ (p : Space), cubic Δ W (a, d, p) * cubic Δ W (c, b, p) = diagrams ν Δ W a b c d
  obtain rfl := eq_sub_of_add_eq h
  --> h : c + d - b + b = c + d
  --> ⊢ (∫ (x : Space), cubic Δ W (-x, c + d - b, b) * cubic Δ W (-x, c, d)) + ν⁻¹ * ((∫ (p : Space), cubic Δ (chargeVertex ν W) (c + d - b, p, c) * …) - ∫ (p : Space), cubic Δ W (c + d - b, c, p) * cubic Δ W (d, b, p)) - ∫ (p : Space), cubic Δ W (c + d - b, d, p) * cubic Δ W (c, b, p) = diagrams ν Δ W (c + d - b) b c d
  refine congrArg₂ _ (congrArg₂ _ (shift (-(c + d)) ?_)
    (congrArg _ (congrArg₂ _ (shift (d - b) ?_) (shift (d - b) ?_)))) (shift (c - b) ?_)
  --> ⊢ ∀ (p : Space), cubic Δ W (-(p + -(c + d)), c + d - b, b) * cubic Δ W (-(p + -(c + d)), c, d) = W p (c + d - b + b - p) (c + d - b) b * W p (c + d - p) c d / Δ p
  all_goals
    intro p
    rw [cubic_mul_cubic pos p]
    congr 3 <;> abel

/-! ### The cubic square -/

variable {F c : ℝ} (G : Gas ν F)

/-- **The cubic square**, which is equation (5) of the paper. The mean of `∫ Δ (A† A + B B†)`
consists of a constant, the gap's own one-body term, a mean field, a self-energy, the vertex itself
and its diagrams. -/
theorem dressed_nonneg (hW : IsKernel W) (hΔ : IsMultiplier Δ) (inv : IsMultiplier Δ⁻¹)
    (pos : ∀ k, 0 < Δ k) (hγ : Decays γ) :
    0 ≤ (∫ k, Δ k * γ k ^ 2) + (∫ k, G.n k * (Δ k * (1 - 2 * γ k))) -
      2 * (∫ k, G.n k * ∫ p, γ p * chargeVertex ν W p k p k) +
      (∫ k, G.n k * sunsetDiagram ν Δ W k) + 2 * G.Γ W + G.Γ (diagrams ν Δ W) := by
  have ht : Decays (cubic Δ W) :=
    (((inv.map (√·)).comp fun k : Triple => k.2.1 + k.2.2 - k.1).mul hW).congr (by simp [cubic])
  have cancel (W) (a b c d : Space) (h : a + b = c + d) :
      √(Δ a) * cubic Δ W (b, c, d) = W a b c d := by
    simp [cubic, onShell, ← h, (Real.sqrt_pos.2 (pos a)).ne']
  have field (W k p) : -1 * (√(Δ p) * γ p) * cubic Δ W (k, p, k) = -(γ p * W p k p k) := by
    linear_combination -γ p * cancel W p k p k rfl
  -- We use `T2` with the linear term `√Δ` and the constant `-√Δ γ`, and recognise the diagrams.
  have root : IsMultiplier fun k => √(Δ k) := hΔ.map (√·)
  have shift := (root.mul hγ).const_mul (-1)
  --> shift : Decays fun x => -1 * (√(Δ x) * γ x)
  have square := G.T2 ht root shift
  rw [add_assoc (∫ _, _ ^ 2), ← ((((G.occupy (root.mul shift).isMultiplier).const_mul 2).add
    (G.occupy (root.map (· ^ 2)))).congr
    (g := fun k => G.n k * (√(Δ k) ^ 2 * (1 - 2 * γ k))) (fun _ => by ring) rfl).eq] at square
  --> square : 0 ≤ (((((∫ (x : Space), (-1 * (√(Δ x) * γ x)) ^ 2) + ∫ (x : Space), G.n x * (√(Δ x) ^ 2 * (1 - 2 * γ x))) + 2 * ∫ (k : Space), G.n k * ∫ (p : Space), -1 * (√(Δ p) * γ p) * spinTrace ν (cubic Δ W) (k, p, k)) + ∫ (k : Space), G.n k * ∫ (p : Space) (q : Space), cubic Δ W (k, p, q) * spinTrace ν (cubic Δ W) (k, p, q)) + 2 * ↑G.Γ fun k₁ k₂ k₃ k₄ => √(Δ k₁) * cubic Δ W (k₂, k₃, k₄)) + ↑G.Γ (channelProducts ν (cubic Δ W))
  simp only [spinTrace_cubic, field, cubic_mul_cubic pos _ rfl rfl, G.Γ.congr (cancel W),
    G.Γ.congr (channelProducts_cubic G.spins_mem.1 ht pos), integral_neg, mul_neg] at square
  --> square : 0 ≤ (… + -(2 * ∫ (a : Space), G.n a * ∫ (a_1 : Space), γ a_1 * chargeVertex ν W a_1 a a_1 a) + ∫ (k : Space), G.n k * ∫ (p : Space) (q : Space), W (p + q - k) k p q * chargeVertex ν W (p + q - k) k p q / Δ (p + q - k)) + 2 * ↑G.Γ W + ↑G.Γ (diagrams ν Δ W)
  simpa [mul_pow, (pos _).le, sunsetDiagram, sub_eq_add_neg] using square

/-! ### The squares of one-body operators -/

/-- Consider the one-body operators with the kernels `t (p, ·)` and the constants `b p`. By
Pythagoras' theorem, their squares add up to at least the square of their component `H` along a unit
vector `g`. -/
theorem component_le {H : Space × Space → ℝ} (ht : Decays t) (hb : Decays b) (hg : Decays g)
    (hH : Decays H) (unit : ∫ p, g p ^ 2 = 1) (eq : ∀ k, ∫ p, g p * t (p, k) = H k)
    (zero : ∀ k, H (k, k) = 0) :
    (∫ k, G.n k * ∫ q, H (q, k) ^ 2) + G.Γ (fun k₁ k₂ k₃ k₄ => H (k₃, k₁) * H (k₂, k₄)) ≤
      ν * (∫ p, b p ^ 2) - 2 * ν * (∫ k, G.n k * ∫ p, b p * t (p, k, k)) +
        (∫ k, G.n k * ∫ p, ∫ q, t (p, q, k) ^ 2) +
        G.Γ fun k₁ k₂ k₃ k₄ => ∫ p, t (p, k₃, k₁) * t (p, k₂, k₄) := by
  have slice (k) : Decays fun p => t (p, k) := ht.swap.slice k
  have along (k) : HasIntegral _ (H k) := ⟨(hg.mul (slice k)).integrable, eq k⟩
  --> along : ∀ (k : Space × Space), HasIntegral (fun x => g x * t (x, k)) (H k)
  have whole := ((ht.mul ht).comp fun x : (Space × Space) × Space => (x.2, x.1.2, x.1.1)).integral
  --> whole : Decays fun x => ∫ (p : Space), t ((x, p).2, (x, p).1.2, (x, p).1.1) * t ((x, p).2, (x, p).1.2, (x, p).1.1)
  have part := (hH.mul hH).swap
  --> part : Decays fun x => H (x.2, x.1) * H (x.2, x.1)
  have split := G.Γ.sub (w := fun k₁ k₂ k₃ k₄ => H (k₃, k₁) * H (k₂, k₄))
    (v := fun k₁ k₂ k₃ k₄ => ∫ p, t (p, k₃, k₁) * t (p, k₂, k₄))
    ((ht.converges.contraction fun a b c d p => ((p, c, a), p, b, d)).decays_apply 0)
    ((hH.mul_prod hH).comp fun k : Triple => ((k.2.1, k.2.1 + k.2.2 - k.1), k.1, k.2.2))
  --> split : (↑G.Γ fun a b c d => (∫ (p : Space), t (p, c, a) * t (p, b, d)) - H (c, a) * H (b, d)) = (↑G.Γ fun k₁ k₂ k₃ k₄ => ∫ (p : Space), t (p, k₃, k₁) * t (p, k₂, k₄)) - ↑G.Γ fun k₁ k₂ k₃ k₄ => H (k₃, k₁) * H (k₂, k₄)
  have fubini {f : Triple → ℝ} (h : Decays f) (k) :
      ∫ p, ∫ q, f (p, q, k) * f (p, q, k) = ∫ q, ∫ p, f (p, q, k) * f (p, q, k) :=
    integral_integral_swap
      ((((h.mul h).comp fun x : Triple => (x.2.1, x.2.2, x.1)).slice k).integrable_prod _)
  have pythagoras (k k') : ∫ p, (t (p, k) - g p * H k) * (t (p, k') - g p * H k') =
      (∫ p, t (p, k) * t (p, k')) - H k * H k' :=
    (((((slice k).mul (slice k')).hasIntegral.sub
      (((along k).const_mul (H k')).add ((along k').const_mul (H k)))).add
      (.const_mul ⟨hg.sq.integrable, unit⟩ (H k * H k'))).congr (fun p => by ring) (by ring)).eq
  -- Apply the condition G to the part of the family that is orthogonal to `g`.
  have rest := ht.sub (hg.mul_prod hH)
  --> rest : Decays fun x => t x - g x.1 * H x.2
  have key := G.chargeG rest hb
  --> key : 0 ≤ (((ν * ∫ (p : Space), b p ^ 2) - 2 * ν * ∫ (k : Space), G.n k * ∫ (p : Space), b p * (t (p, k, k) - g (p, k, k).1 * H (p, k, k).2)) + ∫ (k : Space), G.n k * ∫ (p : Space) (q : Space), (t (p, q, k) - g (p, q, k).1 * H (p, q, k).2) ^ 2) + ↑G.Γ fun k₁ k₂ k₃ k₄ => ∫ (p : Space), (t (p, k₃, k₁) - g (p, k₃, k₁).1 * H (p, k₃, k₁).2) * (t (p, k₂, k₄) - g (p, k₂, k₄).1 * H (p, k₂, k₄).2)
  simp only [sq, fubini rest, fubini ht, pythagoras, zero, mul_zero, sub_zero, split,
    ((whole.slice _).hasIntegral.sub (part.slice _).hasIntegral).eq, mul_sub (G.n _),
    ((G.occupy whole.integral.isMultiplier).sub (G.occupy part.integral.isMultiplier)).eq] at key ⊢
  --> key : 0 ≤ ((ν * ∫ (p : Space), b p * b p) - 2 * ν * ∫ (k : Space), G.n k * ∫ (p : Space), b p * t (p, k, k)) + ((∫ (k : Space), G.n k * ∫ (p : Space) (p_1 : Space), t (p_1, p, k) * t (p_1, p, k)) - ∫ (k : Space), G.n k * ∫ (p : Space), H (p, k) * H (p, k)) + ((↑G.Γ fun k₁ k₂ k₃ k₄ => ∫ (p : Space), t (p, k₃, k₁) * t (p, k₂, k₄)) - ↑G.Γ fun k₁ k₂ k₃ k₄ => H (k₃, k₁) * H (k₂, k₄))
  --> ⊢ ((∫ (k : Space), G.n k * ∫ (q : Space), H (q, k) * H (q, k)) + …) ≤ (((ν * ∫ (p : Space), b p * b p) - …) + ∫ (k : Space), G.n k * ∫ (q : Space) (p : Space), t (p, q, k) * t (p, q, k)) + …
  linear_combination key

/-- No plasmon square with the amplitude `e` proves more than `c`. -/
def PlasmonLE (e : Space → ℝ) (c : ℝ) : Prop :=
  ∀ ⦃B⦄, Decays B → (∀ p q, B (p, q) = -B (q, p)) →
    plasmonSquare (fun f => ∫ k, G.n k * f k) G.Γ e B ≤ c

variable {G}

/-- **The squares of a family of one-body operators**, which have the kernels `t (p, ·)` and the
constants `b p`. If their component along `g` is antisymmetric, then it can go into the plasmon
square, where it gains its commutator with the density. -/
theorem PlasmonLE.family (low : PlasmonLE G e c) (ht : Decays t) (hb : Decays b) (hg : Decays g)
    (unit : ∫ p, g p ^ 2 = 1) (odd : ∀ q k, ∫ p, g p * t (p, q, k) = -∫ p, g p * t (p, k, q)) :
    0 ≤ c + (∫ p, b p ^ 2) - 2 * (∫ k, G.n k * ∫ p, b p * t (p, k, k)) +
      ν⁻¹ * (∫ k, G.n k * ∫ p, ∫ q, t (p, q, k) ^ 2) -
      2 / √ν * (∫ k, G.n k * ∫ q, e (k - q) * ∫ p, g p * t (p, q, k)) +
      ν⁻¹ * G.Γ fun k₁ k₂ k₃ k₄ => ∫ p, t (p, k₃, k₁) * t (p, k₂, k₄) := by
  have hH : Decays fun k => ∫ p, g p * t (p, k) :=
    ((hg.isMultiplier.comp Prod.snd).mul ht.swap).integral
  have others := component_le G ht hb hg hH unit (fun _ => rfl)
    fun k => CharZero.eq_neg_self_iff.1 (odd k k)
  --> others : ((∫ (k : Space), G.n k * ∫ (q : Space), (∫ (p : Space), g p * t (p, q, k)) ^ 2) + ↑G.Γ fun k₁ k₂ k₃ k₄ => (∫ (p : Space), g p * t (p, k₃, k₁)) * ∫ (p : Space), g p * t (p, k₂, k₄)) ≤ (((ν * ∫ (p : Space), b p ^ 2) - 2 * ν * ∫ (k : Space), G.n k * ∫ (p : Space), b p * t (p, k, k)) + ∫ (k : Space), G.n k * ∫ (p : Space) (q : Space), t (p, q, k) ^ 2) + ↑G.Γ fun k₁ k₂ k₃ k₄ => ∫ (p : Space), t (p, k₃, k₁) * t (p, k₂, k₄)
  have pos := one_pos.trans_le G.spins_mem.1
  --> pos : 0 < ν
  have plasmon := low (hH.const_mul (√ν)⁻¹) fun p q => by rw [odd, mul_neg]
  --> plasmon : (plasmonSquare (fun f => ∫ (k : Space), G.n k * f k) (↑G.Γ) e fun x => (√ν)⁻¹ * ∫ (p : Space), g p * t (p, x)) ≤ c
  simp only [plasmonSquare, mul_pow, mul_mul_mul_comm (√ν)⁻¹, ← sq, inv_pow, Real.sq_sqrt pos.le,
    mul_left_comm (e _), integral_const_mul, mul_left_comm (G.n _), G.Γ.const_mul] at plasmon
  --> plasmon : ((2 * ((√ν)⁻¹ * ∫ (a : Space), G.n a * ∫ (a_1 : Space), e (a - a_1) * ∫ (p : Space), g p * t (p, a_1, a)) - ν⁻¹ * ∫ (a : Space), G.n a * ∫ (a_1 : Space), (∫ (p : Space), g p * t (p, a_1, a)) ^ 2) - ν⁻¹ * ↑G.Γ fun a b c d => (∫ (p : Space), g p * t (p, c, a)) * ∫ (p : Space), g p * t (p, b, d)) ≤ c
  linear_combination (norm := exact le_of_eq (by field)) others / ν + plasmon

end Jellium.Parquet

end

end Jellium.Lower.Parquet.Dressing

section Jellium.Lower.Parquet.Channels

/-!
# The three channels

In a collision `k₃, k₄ → k₁, k₂`, the *transfers* `k₁ + k₂`, `k₁ - k₃` and `k₁ - k₄` are orthogonal
coordinates. Each belongs to a *channel*. If we fix it and mix the other two, then a kernel becomes
an operator `S (Q, x, y)` on pairs of electrons, or on pairs of an electron and a hole.

The two-body terms of all our squares are products of such operators (`sandwich`). We keep each
product in its own channel, as parquet theory does, and never transform it to another.

`parquet` adds up the three channels, and `mean_parquet` says that a gas sees only the even part of
each. Throughout, `ν` is the number of spin states.
-/

open Finset MeasureTheory Jellium.Oscillator
open scoped Shortcuts

noncomputable section

namespace Jellium.Parquet

variable {f g : Triple → ℝ} {S : ℕ → Triple → ℝ} {w : ℝ → ℝ} {c s ν σ : ℝ}

/-! ### Operations on kernels -/

/-- The kernel with its last two vectors mixed. -/
def mixLast (c s : ℝ) (f : Triple → ℝ) (x : Triple) : ℝ := f (x.1, mix c s x.2)

/-- The kernel with its last two vectors mixed equally. This leads from the three transfers to the
operators in the first one's channel, and back. -/
abbrev mixed : (Triple → ℝ) → Triple → ℝ := mixLast (√2)⁻¹ (√2)⁻¹

theorem half_add_half : (√2)⁻¹ ^ 2 + (√2)⁻¹ ^ 2 = 1 := by norm_num

theorem mixed_apply (f : Triple → ℝ) (Q p q : Space) :
    mixed f (Q, p, q) = f (Q, (√2)⁻¹ • (p + q), (√2)⁻¹ • (p - q)) := by
  simp only [mixLast, mix, smul_add, smul_sub]

@[simp] theorem mixed_mixed (f : Triple → ℝ) : mixed (mixed f) = f :=
  funext fun x => by simp only [mixLast, mix_mix half_add_half]

theorem mixed_eq {Q x y p q : Space} (hx : x = p + q := by module) (hy : y = p - q := by module) :
    mixed f (Q, (√2)⁻¹ • x, (√2)⁻¹ • y) = f (Q, p, q) := by
  rw [hx, hy, ← mixed_apply (mixed f), mixed_mixed]

/-- The operators `fᵀ w g`, one for each value of the first vector. The weight `w` is radial around
a point that moves with that vector. Its rate `σ` will be `1` if the vector is a transfer, and
`1 / 2` if it stands for the momentum of one electron. -/
def between (w : ℝ → ℝ) (σ : ℝ) (f g : Triple → ℝ) (x : Triple) : ℝ :=
  ∫ z, w ‖√2 • z + σ • x.1‖ * (f (x.1, z, x.2.1) * g (x.1, z, x.2.2))

/-- The operators `fᵀ w f`. -/
abbrev sandwich (w : ℝ → ℝ) (σ : ℝ) (f : Triple → ℝ) : Triple → ℝ := between w σ f f

/-- The operators `fᵀ f`. -/
abbrev squared : (Triple → ℝ) → Triple → ℝ := sandwich (fun _ => 1) 0

/-- The part of a kernel that is even in its last two vectors. -/
def evenPart (f : Triple → ℝ) (x : Triple) : ℝ :=
  4⁻¹ * (f x + f (x.1, -x.2.1, -x.2.2) + (f (x.1, -x.2.1, x.2.2) + f (x.1, x.2.1, -x.2.2)))

/-- A decaying function that is invariant under rotations and reflections. -/
structure IsScalar (f : Triple → ℝ) : Prop where
  decays : Decays f
  invariant (R : Space ≃ₗᵢ[ℝ] Space) (x y z : Space) : f (R x, R y, R z) = f (x, y, z)

/-- The kernels of the basis are scalars. -/
theorem isScalar_of_mem {K : ℕ} (h : f ∈ kernels K) : IsScalar f := by
  refine ⟨decays_of_mem_kernels h, fun R x y z => ?_⟩
  --> R : Space ≃ₗᵢ[ℝ] Space;  x y z : Space  ⊢ f (R x, R y, R z) = f (x, y, z)
  rw [kernels_eq_span] at h
  --> h : f ∈ Submodule.span ℝ ((fun x => gramPower x * envelope) '' {e | ∑ i, e i ≤ K})
  refine LinearMap.eqOn_span (f := .proj (R x, R y, R z)) (g := .proj (x, y, z)) ?_ h
  --> ⊢ Set.EqOn (⇑(LinearMap.proj (R x, R y, R z))) (⇑(LinearMap.proj (x, y, z))) ((fun x => gramPower x * envelope) '' {e | ∑ i, e i ≤ K})
  rintro _ ⟨e, -, rfl⟩
  --> e : Fin 6 → ℕ
  --> ⊢ (LinearMap.proj (R x, R y, R z)) ((fun x => gramPower x * envelope) e) = (LinearMap.proj (x, y, z)) ((fun x => gramPower x * envelope) e)
  simp [gramPower_apply, envelope]

theorem isSubstitution_mix (h : c ^ 2 + s ^ 2 = 1) : IsSubstitution (mix c s) :=
  ⟨fun _ _ _ => by refine Prod.ext ?_ ?_ <;> dsimp [mix] <;> module,
    fun x hx => by rw [← mix_mix h x, hx]; /-> ⊢ mix c s 0 = 0 -/ simp [mix]⟩

namespace IsScalar

variable (h : IsScalar f)
include h

theorem add (h' : IsScalar g) : IsScalar fun x => f x + g x :=
  ⟨h.decays.add h'.decays, by simp [h.invariant, h'.invariant]⟩

theorem sub (h' : IsScalar g) : IsScalar fun x => f x - g x :=
  ⟨h.decays.sub h'.decays, by simp [h.invariant, h'.invariant]⟩

theorem const_mul (r : ℝ) : IsScalar (r * f ·) := ⟨h.decays.const_mul r, by simp [h.invariant]⟩

theorem swap₀₁ : IsScalar fun x => f (x.2.1, x.1, x.2.2) := ⟨h.decays.comp _, by simp [h.invariant]⟩

theorem swap₁₂ : IsScalar fun x => f (x.1, x.2.2, x.2.1) := ⟨h.decays.comp _, by simp [h.invariant]⟩

theorem swap₀₂ : IsScalar fun x => f (x.2.2, x.2.1, x.1) := h.swap₀₁.swap₁₂.swap₀₁

theorem apply_neg (x y z : Space) : f (-x, y, z) = f (x, -y, -z) := by
  simpa using h.invariant (.neg ℝ) x (-y) (-z)

protected theorem mixLast (hc : c ^ 2 + s ^ 2 = 1) : IsScalar (mixLast c s f) :=
  have hL := isSubstitution_mix hc
  ⟨h.decays.comp (fun x : Triple => (x.1, mix c s x.2)) ⟨fun _ _ _ => Prod.ext rfl (hL.linear ..),
      fun _ hx => Prod.ext congr($hx.1) (hL.eq_zero _ congr($hx.2))⟩,
    fun R x y z => by simp only [mixLast, mix, ← map_smul, ← map_add, ← map_sub, h.invariant]⟩

protected theorem mixed : IsScalar (mixed f) := h.mixLast half_add_half

theorem reflect : IsScalar fun x => f (x.1, x.2.1, -x.2.2) := by
  convert h.mixLast (c := 1) (s := 0) (by simp) using 2
  --> x✝ : Triple  ⊢ f (x✝.1, x✝.2.1, -x✝.2.2) = mixLast 1 0 f x✝
  simp [mixLast, mix]

theorem reflect₀ : IsScalar fun x => f (-x.1, x.2) := h.swap₀₂.reflect.swap₀₂

protected theorem evenPart : IsScalar (evenPart f) :=
  have second := h.swap₁₂.reflect.swap₁₂
  ((h.add second.reflect).add (second.add h.reflect)).const_mul _

protected theorem between (h' : IsScalar g) (hw : IsMultiplier w) (σ : ℝ) :
    IsScalar (between w σ f g) :=
  ⟨((hw.comp fun x : Triple × Space => ‖√2 • x.2 + σ • x.1.1‖).mul
      ((h.decays.mul_prod h'.decays).comp
        fun x : Triple × Space => ((x.1.1, x.2, x.1.2.1), x.1.1, x.2, x.1.2.2))).integral,
    fun R x y z => (integral_comp R _).symm.trans <| by
      --> ⊢ ∫ (x_1 : Space), w ‖√2 • R x_1 + σ • (R x, R y, R z).1‖ * (f ((R x, R y, R z).1, R x_1, (R x, R y, R z).2.1) * g ((R x, R y, R z).1, R x_1, (R x, R y, R z).2.2)) = between w σ f g (x, y, z)
      simp only [between, ← map_smul, ← map_add, R.norm_map, h.invariant, h'.invariant]⟩

protected theorem sandwich (hw : IsMultiplier w) (σ : ℝ) : IsScalar (sandwich w σ f) :=
  h.between h hw σ

protected theorem squared : IsScalar (squared f) := h.sandwich (.const 1) 0

end IsScalar

/-! ### Kernels as functions of the transfers -/

/-- A two-body kernel that is given as a function of the transfers. -/
def ofTransfers (f : Triple → ℝ) : TwoBody := fun k₁ k₂ k₃ k₄ => f (k₁ + k₂, k₁ - k₃, k₁ - k₄)

theorem ofTransfers_eq {a b c d x y z : Space} (hx : a + b = x := by abel_nf)
    (hy : a - c = y := by abel_nf) (hz : a - d = z := by abel_nf) :
    ofTransfers f a b c d = f (x, y, z) := by
  rw [ofTransfers, hx, hy, hz]

theorem onShell_ofTransfers (f : Triple → ℝ) (k : Triple) :
    onShell (ofTransfers f) k = f (k.2.1 + k.2.2, k.2.2 - k.1, k.2.1 - k.1) :=
  ofTransfers_eq

theorem isKernel_ofTransfers (hf : Decays f) : IsKernel (ofTransfers f) := by
  rw [IsKernel, funext (onShell_ofTransfers f)]
  --> ⊢ Decays fun x => f (x.2.1 + x.2.2, x.2.2 - x.1, x.2.1 - x.1)
  refine hf.comp _ ⟨fun _ _ _ => ?_, fun ⟨a, b, c⟩ h => ?_⟩
  --> x✝² : ℝ;  x✝¹ x✝ : Triple
  --> ⊢ ((x✝² • x✝¹ + x✝).2.1 + (x✝² • x✝¹ + x✝).2.2, (x✝² • x✝¹ + x✝).2.2 - (x✝² • x✝¹ + x✝).1, (x✝² • x✝¹ + x✝).2.1 - (x✝² • x✝¹ + x✝).1) = x✝² • (x✝¹.2.1 + x✝¹.2.2, x✝¹.2.2 - x✝¹.1, x✝¹.2.1 - x✝¹.1) + (x✝.2.1 + x✝.2.2, x✝.2.2 - x✝.1, x✝.2.1 - x✝.1)
  · refine Prod.ext ?_ (Prod.ext ?_ ?_) <;> dsimp <;> module
  --> x✝ : Triple;  a b c : Space
  --> h : ((a, b, c).2.1 + (a, b, c).2.2, (a, b, c).2.2 - (a, b, c).1, (a, b, c).2.1 - (a, b, c).1) = 0
  --> ⊢ (a, b, c) = 0
  · obtain ⟨h, rfl, rfl⟩ : b + c = 0 ∧ c = a ∧ b = a := by simpa [sub_eq_zero] using h
    --> ⊢ (b, b, b) = 0
    simpa [← two_smul ℝ] using h

/-- The symmetries of a collision only change the signs of the transfers. -/
theorem ofTransfers_symm (f : Triple → ℝ) {a b c d : Space} (h : a + b = c + d) :
    ofTransfers f b a d c = f (a + b, -(a - c), -(a - d)) ∧
    ofTransfers f c d a b = f (a + b, -(a - c), a - d) ∧
    ofTransfers f d c b a = f (a + b, a - c, -(a - d)) := by
  obtain rfl := eq_sub_of_add_eq h
  --> h : c + d - b + b = c + d
  --> ⊢ ofTransfers f b (c + d - b) d c = f (c + d - b + b, -(c + d - b - c), -(c + d - b - d)) ∧ ofTransfers f c d (c + d - b) b = f (c + d - b + b, -(c + d - b - c), c + d - b - d) ∧ ofTransfers f d c b (c + d - b) = f (c + d - b + b, c + d - b - c, -(c + d - b - d))
  and_intros <;> exact ofTransfers_eq

/-- The sum of three kernels, in the channels of pairs (`0`), charge (`1`) and spin (`2`). Each has
the transfer of its own channel first. Its sign `σ` won't matter. -/
def parquet (ν σ : ℝ) (S : ℕ → Triple → ℝ) (x : Triple) : ℝ :=
  S 0 (x.1, x.2.2, x.2.1) + ν⁻¹ * (S 1 (σ • x.2.1, x.1, x.2.2) - S 2 (σ • x.2.1, x.1, x.2.2)) -
    S 2 (σ • x.2.2, x.1, x.2.1)

theorem parquet_add (S T : ℕ → Triple → ℝ) :
    (parquet ν σ fun c x => S c x + T c x) = fun x => parquet ν σ S x + parquet ν σ T x :=
  funext fun x => by simp only [parquet]; ring

/-- The sum over the three channels is a scalar. -/
theorem isScalar_parquet (h : ∀ c, IsScalar (S c)) (hσ : σ = 1 ∨ σ = -1 := by simp) :
    IsScalar (parquet ν σ S) := by
  have signed (c) : IsScalar fun x => S c (σ • x.1, x.2) := by
    obtain rfl | rfl := hσ
    --> ⊢ IsScalar fun x => S c (1 • x.1, x.2)
    · simpa using h c
    --> ⊢ IsScalar fun x => S c (-1 • x.1, x.2)
    · simpa using (h c).reflect₀
  exact ((h 0).swap₁₂.add (((signed 1).sub (signed 2)).swap₀₁.const_mul _)).sub
    (signed 2).swap₀₁.swap₁₂

variable {F : ℝ} (G : Gas ν F)

/-- The mean of the two-body operator with the kernel `f`. -/
def mean (f : Triple → ℝ) : ℝ := G.Γ (ofTransfers f)

theorem mean_add (hf : IsScalar f) (hg : IsScalar g) :
    mean G (fun x => f x + g x) = mean G f + mean G g :=
  G.Γ.add (isKernel_ofTransfers hf.decays) (isKernel_ofTransfers hg.decays)

theorem mean_const_mul (r : ℝ) (f : Triple → ℝ) : mean G (r * f ·) = r * mean G f :=
  G.Γ.const_mul r _

/-- The mean sees only the even part of a kernel, because it is unchanged if we exchange the two
electrons, or their initial and final momenta. -/
theorem mean_evenPart (hf : Decays f) : mean G (evenPart f) = mean G f := by
  have h := isKernel_ofTransfers hf
  --> h : IsKernel (ofTransfers f)
  have both := h.add (isKernel_swap h)
  --> both : Decays fun x => onShell (ofTransfers f) x + onShell (fun a b c d => ofTransfers f b a d c) x
  trans G.Γ fun a b c d => 4⁻¹ * exchangeSum (ofTransfers f) a b c d
  --> ⊢ mean G (evenPart f) = ↑G.Γ fun a b c d => 4⁻¹ * exchangeSum (ofTransfers f) a b c d
  · exact G.Γ.congr fun a b c d e => by simp only [exchangeSum, ofTransfers_symm f e]; /-> a b c d : Space;  e : a + b = c + d  ⊢ ofTransfers (evenPart f) a b c d = 4⁻¹ * (ofTransfers f a b c d + f (a + b, -(a - c), -(a - d)) + (f (a + b, -(a - c), a - d) + f (a + b, a - c, -(a - d)))) -/ rfl
  --> ⊢ (↑G.Γ fun a b c d => 4⁻¹ * exchangeSum (ofTransfers f) a b c d) = mean G f
  let v : TwoBody := fun a b c d => ofTransfers f a b c d + ofTransfers f b a d c
  rw [G.Γ.const_mul, show G.Γ (exchangeSum _) = _ from G.Γ.add (v := v) both (isKernel_comm both),
    G.Γ_comm (w := v) both, G.Γ.add h (isKernel_swap h), G.Γ_swap h, mean]
  --> ⊢ 4⁻¹ * (↑G.Γ (ofTransfers f) + ↑G.Γ (ofTransfers f) + (↑G.Γ (ofTransfers f) + ↑G.Γ (ofTransfers f))) = ↑G.Γ (ofTransfers f)
  ring

/-- **Only the even part of each channel matters.** -/
theorem mean_parquet (h : ∀ c, IsScalar (S c)) (hσ : σ = 1 ∨ σ = -1 := by simp) :
    mean G (parquet ν σ S) = mean G (parquet ν 1 fun c => evenPart (S c)) := by
  rw [← mean_evenPart G (isScalar_parquet h hσ).decays]
  --> ⊢ mean G (evenPart (parquet ν σ S)) = mean G (parquet ν 1 fun c => evenPart (S c))
  refine congrArg _ (funext fun x => ?_)
  --> x : Triple  ⊢ evenPart (parquet ν σ S) x = parquet ν 1 (fun c => evenPart (S c)) x
  obtain rfl | rfl := hσ <;>
    simp only [evenPart, parquet, neg_smul, one_smul, neg_neg, (h _).apply_neg] <;> ring

end Jellium.Parquet

end

end Jellium.Lower.Parquet.Channels

section Jellium.Lower.Parquet.Diagrams

/-!
# The diagrams, channel by channel

This file only changes the variables of `Dressing`. In its own channel, each two-body diagram is a
product of operators, with a *weight* `w` that is proportional to `1 / Δ`. The one-body terms are
traces of such products, with one momentum held fixed.

The factors `√2` and `√3` appear because we keep all coordinates orthogonal, so that they share the
Gaussian of the basis. The results are `cubic_nonneg` and `PlasmonLE.hop`.
-/

open MeasureTheory Jellium.Oscillator
open scoped Shortcuts

noncomputable section

namespace Jellium.Parquet

variable {f g W Y : Triple → ℝ} {w : ℝ → ℝ} {b d e γ : Space → ℝ} {η ν : ℝ}

theorem integral_affine (f : Space → ℝ) {c : ℝ} (hc : 0 < c) (v : Space) :
    ∫ x, f x = c ^ 3 * ∫ x, f (c • x - v) := by
  rw [integral_smul_space (fun x => f (x - v)) hc.le, integral_sub_right_eq_self,
    mul_div_cancel₀ _ (by positivity)]

theorem sqrt_two_smul (x : Space) : √2 • x = (√2)⁻¹ • (2 : ℝ) • x := by
  rw [smul_smul, inv_mul_eq_div, Real.div_sqrt]

theorem inv_sqrt_two_smul (x : Space) : (√2)⁻¹ • (√2)⁻¹ • x = (2⁻¹ : ℝ) • x := by
  simp [smul_smul, ← mul_inv]

/-! ### The ladder and the rings -/

/-- The kernel `W`, as the channels of pairs, charge and spin see it. -/
def inChannel (ν : ℝ) (W : Triple → ℝ) : ℕ → Triple → ℝ
  | 0, x => W (x.1, x.2.2, x.2.1)
  | 1, x => ν * W (x.2.1, x.1, x.2.2) - W (x.2.1, x.2.2, x.1)
  | _, x => W (x.2.1, x.2.2, x.1)

protected theorem IsScalar.inChannel (h : IsScalar W) (ν : ℝ) : ∀ c, IsScalar (inChannel ν W c)
  | 0 => h.swap₁₂
  | 1 => (h.swap₀₁.const_mul ν).sub h.swap₁₂.swap₀₁
  | _ + 2 => h.swap₁₂.swap₀₁

/-- The vertex of the strength `η`, whose shape is given as a function of the transfers. -/
def vertexOf (η : ℝ) (W : Triple → ℝ) : TwoBody := ofTransfers (η * W ·)

/-- The gap that belongs to the weight `w`. The factor `√2 ^ 3` is the Jacobian of a channel. -/
def gapOf (η : ℝ) (w : ℝ → ℝ) (k : Space) : ℝ := η ^ 2 / (√2 ^ 3 * w ‖k‖)

theorem isMultiplier_gapOf (inv : IsMultiplier w⁻¹) (η : ℝ) : IsMultiplier (gapOf η w) := by
  convert (inv.map (η ^ 2 / √2 ^ 3 * ·)).comp (‖·‖ : Space → ℝ) using 2
  --> x✝ : Space  ⊢ gapOf η w x✝ = η ^ 2 / √2 ^ 3 * w⁻¹ ‖x✝‖
  exact (div_div ..).symm

theorem div_gapOf (hη : η ≠ 0) (k : Space) (x y : ℝ) :
    η * x * (η * y) / gapOf η w k = √2 ^ 3 * (w ‖k‖ * (x * y)) := by
  rw [gapOf, div_div_eq_mul_div]
  --> ⊢ η * x * (η * y) * (√2 ^ 3 * w ‖k‖) / η ^ 2 = √2 ^ 3 * (w ‖k‖ * (x * y))
  field

theorem vertexOf_eq {a b c d u v s : Space} (hu : a + b = u := by module)
    (hv : a - c = v := by module) (hs : a - d = s := by module) :
    vertexOf η W a b c d = η * W (u, v, s) :=
  ofTransfers_eq hu hv hs

theorem chargeVertex_eq {a b c d u v s : Space} (hu : a + b = u := by module)
    (hv : a - c = v := by module) (hs : a - d = s := by module) :
    chargeVertex ν (vertexOf η W) a b c d = η * inChannel ν W 1 (v, u, s) := by
  simp only [chargeVertex, vertexOf_eq hu hv hs, vertexOf_eq hu hs hv, inChannel]
  --> ⊢ ν * (η * W (u, v, s)) - η * W (u, s, v) = η * (ν * W (u, v, s) - W (u, s, v))
  ring

/-- An integral over the momentum of the propagator is a product in a channel. -/
theorem integral_eq_between (hη : η ≠ 0) {Q p q : Space} (a c : Space)
    (ha : ∀ k, b k = η * f (Q, k + a - Q, k - a)) (hc : ∀ k, d k = η * g (Q, k + c - Q, k - c))
    (hp : p = a + c - Q := by module) (hq : q = a - c := by module) :
    ∫ k, b k * d k / gapOf η w k =
      mixed (between (fun r => w (r / 2)) 1 (mixed f) (mixed g)) (Q, p, q) := by
  rw [mixed_apply, between, eq_comm, integral_affine _ (c := √2) (by simp) ((√2)⁻¹ • Q),
    ← integral_const_mul, hp, hq]
  refine congrArg _ (funext fun k => ?_)
  --> k : Space  ⊢ (long)
  rw [ha, hc, div_gapOf hη, sqrt_two_smul k, ← smul_sub]
  exact congrArg _ (congrArg₂ _ (by simp [norm_smul]) (congrArg₂ _ mixed_eq mixed_eq))

/-- **Each diagram is a product of operators in its own channel.** -/
theorem diagrams_eq (hη : η ≠ 0) (a b c d : Space) (h : a + b = c + d) :
    diagrams ν (gapOf η w) (vertexOf η W) a b c d =
      ofTransfers (parquet ν (-1) fun i =>
        mixed (sandwich (fun r => w (r / 2)) 1 (mixed (inChannel ν W i)))) a b c d := by
  rw [diagrams, ofTransfers, parquet]
  obtain rfl := eq_sub_of_add_eq h
  --> h : c + d - b + b = c + d  ⊢ (long)
  refine congrArg₂ _ (congrArg₂ _ ?_ (congrArg _ (congrArg₂ _ ?_ ?_))) ?_ <;> dsimp only
  --> ⊢ ladderDiagram (gapOf η w) (vertexOf η W) (c + d - b) b c d = mixed (sandwich (fun r => w (r / 2)) 1 (mixed (inChannel ν W 0))) (c + d - b + b, c + d - b - d, c + d - b - c)
  · exact integral_eq_between hη (c + d - b) c (fun _ => vertexOf_eq) fun _ => vertexOf_eq
  --> ⊢ ringDiagram (gapOf η w) (chargeVertex ν (vertexOf η W)) (c + d - b) b c d = mixed (sandwich (fun r => w (r / 2)) 1 (mixed (inChannel ν W 1))) (-1 • (c + d - b - c), c + d - b + b, c + d - b - d)
  · exact integral_eq_between hη c b (fun _ => chargeVertex_eq) fun _ => chargeVertex_eq
  --> ⊢ ringDiagram (gapOf η w) (spinVertex (vertexOf η W)) (c + d - b) b c d = mixed (sandwich (fun r => w (r / 2)) 1 (mixed (inChannel ν W 2))) (-1 • (c + d - b - c), c + d - b + b, c + d - b - d)
  · exact integral_eq_between hη c b (fun _ => vertexOf_eq) fun _ => vertexOf_eq
  --> ⊢ ringDiagram (gapOf η w) (spinVertex (vertexOf η W)) (c + d - b) b d c = mixed (sandwich (fun r => w (r / 2)) 1 (mixed (inChannel ν W 2))) (-1 • (c + d - b - d), c + d - b + b, c + d - b - c)
  · exact integral_eq_between hη d b (fun _ => vertexOf_eq) fun _ => vertexOf_eq

/-! ### Holding one momentum fixed -/

/-- The operators `f (Q, x, y)` of a channel, with the momentum `k = Q / 2 - x / √2` of one electron
singled out. That electron is the external *leg* of a self-energy. We mix `Q` and `x` orthogonally,
so that the first vector becomes `legOf k`. -/
def byMomentum (f : Triple → ℝ) (x : Triple) : ℝ :=
  mixLast (√3)⁻¹ (√2 / √3) (fun x => f (x.2.2, x.2.1, x.1)) (x.2.2, x.2.1, x.1)

/-- The coordinate that stands for the momentum `k`. -/
def legOf (k : Space) : Space := -(2 / √3) • k

theorem third_add_thirds : (√3)⁻¹ ^ 2 + (√2 / √3) ^ 2 = 1 := by norm_num [div_pow]

protected theorem IsScalar.byMomentum (h : IsScalar f) : IsScalar (byMomentum f) :=
  (h.swap₀₂.mixLast third_add_thirds).swap₀₂

/-- An integral over the transfer, with the momentum `k` held fixed, in the coordinates of
`byMomentum`. -/
theorem integral_byMomentum (g : Space × Space → ℝ) (k : Space) :
    ∫ Q, g ((√2)⁻¹ • (Q - (2 : ℝ) • k), Q) =
      (√2 / √3) ^ 3 * ∫ z, g (mix (√3)⁻¹ (√2 / √3) (z, legOf k)) := by
  rw [integral_affine _ (c := √2 / √3) (by positivity) ((√3)⁻¹ • legOf k)]
  --> ⊢ (√2 / √3) ^ 3 * ∫ (x : Space), g ((√2)⁻¹ • ((√2 / √3) • x - (√3)⁻¹ • legOf k - 2 • k), (√2 / √3) • x - (√3)⁻¹ • legOf k) = …
  simp only [mix, legOf]
  --> ⊢ (√2 / √3) ^ 3 * ∫ (x : Space), g ((√2)⁻¹ • ((√2 / √3) • x - (√3)⁻¹ • -(2 / √3) • k - 2 • k), (√2 / √3) • x - (√3)⁻¹ • -(2 / √3) • k) = (√2 / √3) ^ 3 * ∫ (z : Space), g ((√3)⁻¹ • z + (√2 / √3) • -(2 / √3) • k, (√2 / √3) • z - (√3)⁻¹ • -(2 / √3) • k)
  congr! 5
  --> ⊢ (√2)⁻¹ • ((√2 / √3) • x✝ - (√3)⁻¹ • -(2 / √3) • k - 2 • k) = (√3)⁻¹ • x✝ + (√2 / √3) • -(2 / √3) • k
  match_scalars <;> field_simp
  --> ⊢ 1 - √3 ^ 2 = -√2 ^ 2
  norm_num

/-- The trace of an operator, or for `s = -1` that with its last vector reflected. -/
def traceOf (S : Triple → ℝ) (s : ℝ) (Q : Space) : ℝ := ∫ y, S (Q, y, s • y)

/-- If the first vector stands for the momentum `k` of one electron, then a trace integrates over
all its collisions. -/
theorem traceOf_byMomentum (w : ℝ → ℝ) (f : Triple → ℝ) (s : ℝ) (k : Space) :
    (√2 / √3) ^ 3 * traceOf (sandwich (fun r => w (r / √3)) 2⁻¹ (byMomentum f)) s (legOf k) =
      ∫ y, ∫ Q, w ‖Q - k‖ *
        (f (Q, (√2)⁻¹ • (Q - (2 : ℝ) • k), y) * f (Q, (√2)⁻¹ • (Q - (2 : ℝ) • k), s • y)) := by
  rw [traceOf, ← integral_const_mul]
  --> ⊢ ∫ (a : Space), (√2 / √3) ^ 3 * sandwich (fun r => w (r / √3)) 2⁻¹ (byMomentum f) (legOf k, a, s • a) = …
  refine congrArg _ (funext fun y => .trans ?_
    (integral_byMomentum (fun x => w ‖x.2 - k‖ * (f (x.2, x.1, y) * f (x.2, x.1, s • y))) k).symm)
  --> y : Space
  --> ⊢ (√2 / √3) ^ 3 * sandwich (fun r => w (r / √3)) 2⁻¹ (byMomentum f) (legOf k, y, s • y) = (√2 / √3) ^ 3 * ∫ (z : Space), w ‖(mix (√3)⁻¹ (√2 / √3) (z, legOf k)).2 - k‖ * (f ((mix (√3)⁻¹ (√2 / √3) (z, legOf k)).2, (mix (√3)⁻¹ (√2 / √3) (z, legOf k)).1, y) * f ((mix (√3)⁻¹ (√2 / √3) (z, legOf k)).2, (mix (√3)⁻¹ (√2 / √3) (z, legOf k)).1, s • y))
  have weighted (z) : (mix (√3)⁻¹ (√2 / √3) (z, legOf k)).2 - k =
      (√3)⁻¹ • (√2 • z + (2⁻¹ : ℝ) • legOf k) := by
    simp only [mix, legOf]
    --> ⊢ (√2 / √3) • z - (√3)⁻¹ • -(2 / √3) • k - k = (√3)⁻¹ • (√2 • z + 2⁻¹ • -(2 / √3) • k)
    match_scalars <;> field_simp
    --> ⊢ 2 - √3 ^ 2 = -1
    norm_num
  simp only [weighted, norm_smul_of_nonneg (inv_nonneg.2 (Real.sqrt_nonneg 3)), inv_mul_eq_div]
  --> ⊢ … = (√2 / √3) ^ 3 * ∫ (z : Space), w (‖√2 • z + 2⁻¹ • legOf k‖ / √3) * …
  rfl

/-- What the collisions of an electron cost, as a function of `legOf` its momentum. It has a direct
term and an exchange term. -/
def collisions (ν : ℝ) (w : ℝ → ℝ) (f : Triple → ℝ) (κ : Space) : ℝ :=
  ν * traceOf (sandwich w 2⁻¹ f) 1 κ - traceOf (sandwich w 2⁻¹ f) (-1) κ

/-- The sunset, as an integral over the total and the relative momentum of a pair. -/
theorem sunsetDiagram_eq (hη : η ≠ 0) (hW : Decays W) (hw : IsMultiplier w) (k : Space) :
    sunsetDiagram ν (gapOf η w) (vertexOf η W) k =
      (√2 / √3) ^ 3 *
        collisions ν (fun r => w (r / √3)) (byMomentum (mixed (inChannel ν W 0))) (legOf k) := by
  let v (x : Space × Space) := onShell (ofTransfers W) (k, x)
  have hv : Decays v := (isKernel_ofTransfers hW).slice k
  have value (Q y) : v (mix (√2)⁻¹ (√2)⁻¹ ((√2)⁻¹ • Q, y)) =
      mixed (inChannel ν W 0) (Q, (√2)⁻¹ • (Q - (2 : ℝ) • k), y) := by
    simp only [mixLast, mix, inv_sqrt_two_smul, inChannel]
    --> ⊢ v (2⁻¹ • Q + (√2)⁻¹ • y, 2⁻¹ • Q - (√2)⁻¹ • y) = W (Q, 2⁻¹ • (Q - 2 • k) - (√2)⁻¹ • y, 2⁻¹ • (Q - 2 • k) + (√2)⁻¹ • y)
    exact ofTransfers_eq (by module) (by module) (by module)
  have total (Q y : Space) : let x := mix (√2)⁻¹ (√2)⁻¹ ((√2)⁻¹ • Q, y); x.1 + x.2 = Q := by
    simp only [mix, inv_sqrt_two_smul]
    --> ⊢ 2⁻¹ • Q + (√2)⁻¹ • y + (2⁻¹ • Q - (√2)⁻¹ • y) = Q
    module
  -- In the total and relative momenta of the pair, the direct and the exchange term are traces.
  have term {g} (hg : Decays g) (s : ℝ)
      (eq : ∀ P y, g (mix (√2)⁻¹ (√2)⁻¹ (P, y)) = v (mix (√2)⁻¹ (√2)⁻¹ (P, s • y))) :
      HasIntegral (fun x => √2 ^ 3 * (w ‖x.1 + x.2 - k‖ * (v x * g x))) ((√2 / √3) ^ 3 *
        traceOf (sandwich (fun r => w (r / √3)) 2⁻¹ (byMomentum (mixed (inChannel ν W 0)))) s
          (legOf k)) := by
    have h := ((hw.comp fun x : _ × _ => ‖x.1 + x.2 - k‖).mul (hv.mul hg)).const_mul (√2 ^ 3)
    --> h : Decays fun x => √2 ^ 3 * (w ‖x.1 + x.2 - k‖ * (v x * g x))
    refine ⟨h.integrable, ?_⟩
    --> ⊢ ∫ (x : Space × Space), … = (√2 / √3) ^ 3 * …
    rw [traceOf_byMomentum, ← integral_mix half_add_half, Measure.volume_eq_prod,
      integral_prod_symm _ ((h.comp _ (isSubstitution_mix half_add_half)).integrable_prod _)]
    --> ⊢ ∫ (y : Space), ∫ (x : Space), √2 ^ 3 * (w ‖(mix (√2)⁻¹ (√2)⁻¹ (x, y)).1 + (mix (√2)⁻¹ (√2)⁻¹ (x, y)).2 - k‖ * (v (mix (√2)⁻¹ (√2)⁻¹ (x, y)) * g (mix (√2)⁻¹ (√2)⁻¹ (x, y)))) ∂volume = ∫ (y : Space) (Q : Space), w ‖Q - k‖ * (mixed (inChannel ν W 0) (Q, (√2)⁻¹ • (Q - 2 • k), y) * mixed (inChannel ν W 0) (Q, (√2)⁻¹ • (Q - 2 • k), s • y))
    refine congrArg _ (funext fun y => (integral_affine _ (c := (√2)⁻¹) (by simp) 0).trans ?_)
    --> y : Space
    --> ⊢ (√2)⁻¹ ^ 3 * ∫ (x : Space), √2 ^ 3 * (w ‖(mix (√2)⁻¹ (√2)⁻¹ ((√2)⁻¹ • x - 0, y)).1 + (mix (√2)⁻¹ (√2)⁻¹ ((√2)⁻¹ • x - 0, y)).2 - k‖ * (v (mix (√2)⁻¹ (√2)⁻¹ ((√2)⁻¹ • x - 0, y)) * g (mix (√2)⁻¹ (√2)⁻¹ ((√2)⁻¹ • x - 0, y)))) = ∫ (Q : Space), …
    simp only [sub_zero, eq, value, total, integral_const_mul, inv_pow]
    --> ⊢ (√2 ^ 3)⁻¹ * (√2 ^ 3 * ∫ (a : Space), w ‖a - k‖ * (mixed (inChannel ν W 0) (a, (√2)⁻¹ • (a - 2 • k), y) * mixed (inChannel ν W 0) (a, (√2)⁻¹ • (a - 2 • k), s • y))) = ∫ (a : Space), w ‖a - k‖ * (mixed (inChannel ν W 0) (a, (√2)⁻¹ • (a - 2 • k), y) * mixed (inChannel ν W 0) (a, (√2)⁻¹ • (a - 2 • k), s • y))
    exact inv_mul_cancel_left₀ (by positivity) _
  obtain ⟨integrable, eq⟩ :=
    ((term hv 1 (by simp)).const_mul ν).sub (term hv.swap (-1) (by simp [mix, sub_eq_add_neg]))
  --> integrable : Integrable (fun x => ν * (√2 ^ 3 * (w ‖x.1 + x.2 - k‖ * (v x * v x))) - √2 ^ 3 * (w ‖x.1 + x.2 - k‖ * (v x * v (x.2, x.1)))) volume
  --> eq : ∫ (x : Space × Space), ν * (√2 ^ 3 * (w ‖x.1 + x.2 - k‖ * (v x * v x))) - √2 ^ 3 * (w ‖x.1 + x.2 - k‖ * (v x * v (x.2, x.1))) = ν * ((√2 / √3) ^ 3 * traceOf (sandwich (fun r => w (r / √3)) 2⁻¹ (byMomentum (mixed (inChannel ν W 0)))) 1 (legOf k)) - (√2 / √3) ^ 3 * traceOf (sandwich (fun r => w (r / √3)) 2⁻¹ (byMomentum (mixed (inChannel ν W 0)))) (-1) (legOf k)
  rw [collisions, mul_sub, mul_left_comm, ← eq, Measure.volume_eq_prod, integral_prod _ integrable]
  --> ⊢ … = ∫ (x : Space) (y : Space), ν * (√2 ^ 3 * (w ‖(x, y).1 + (x, y).2 - k‖ * (v (x, y) * v (x, y)))) - √2 ^ 3 * (w ‖(x, y).1 + (x, y).2 - k‖ * (v (x, y) * v ((x, y).2, (x, y).1)))
  refine congrArg _ (funext fun p => congrArg _ (funext fun q => ?_))
  --> p q : Space
  --> ⊢ vertexOf η W (p + q - k) k p q * chargeVertex ν (vertexOf η W) (p + q - k) k p q / gapOf η w (p + q - k) = ν * (√2 ^ 3 * (w ‖(p, q).1 + (p, q).2 - k‖ * (v (p, q) * v (p, q)))) - √2 ^ 3 * (w ‖(p, q).1 + (p, q).2 - k‖ * (v (p, q) * v ((p, q).2, (p, q).1)))
  rw [chargeVertex_eq rfl rfl rfl, vertexOf_eq rfl rfl rfl, div_gapOf hη]
  --> ⊢ √2 ^ 3 * (w ‖p + q - k‖ * (W (p + q - k + k, p + q - k - p, p + q - k - q) * inChannel ν W 1 (p + q - k - p, p + q - k + k, p + q - k - q))) = …
  simp only [v, onShell, ofTransfers, inChannel, add_comm q p]
  --> ⊢ √2 ^ 3 * (w ‖p + q - k‖ * (… * (ν * W (p + q - k + k, p + q - k - p, p + q - k - q) - W (p + q - k + k, p + q - k - q, p + q - k - p)))) = ν * (√2 ^ 3 * (w ‖p + q - k‖ * (W (p + q - k + k, p + q - k - p, p + q - k - q) * W (p + q - k + k, p + q - k - p, p + q - k - q)))) - √2 ^ 3 * (w ‖p + q - k‖ * (W (p + q - k + k, p + q - k - p, p + q - k - q) * W (p + q - k + k, p + q - k - q, p + q - k - p)))
  ring

/-! ### The inequalities -/

variable {F c : ℝ} {G : Gas ν F}

/-- **The cubic square**, channel by channel. -/
theorem cubic_nonneg (G : Gas ν F) (hη : η ≠ 0) (hW : Decays W) (hw : IsMultiplier w)
    (inv : IsMultiplier w⁻¹) (pos : ∀ r, 0 < w r) (hγ : Decays γ) :
    0 ≤ (∫ k, gapOf η w k * γ k ^ 2) + (∫ k, G.n k * (gapOf η w k * (1 - 2 * γ k))) -
      2 * η * (∫ k, G.n k * ∫ p, γ p * mixed (inChannel ν W 1) (0, √2 • p, √2 • k)) +
      (√2 / √3) ^ 3 * (∫ k, G.n k *
        collisions ν (fun r => w (r / √3)) (byMomentum (mixed (inChannel ν W 0))) (legOf k)) +
      2 * η * mean G W + mean G (parquet ν (-1) fun i =>
        mixed (sandwich (fun r => w (r / 2)) 1 (mixed (inChannel ν W i)))) := by
  have field (k p) : chargeVertex ν (vertexOf η W) p k p k =
      η * mixed (inChannel ν W 1) (0, √2 • p, √2 • k) := by
    rw [sqrt_two_smul, sqrt_two_smul, mixed_eq (p := p + k) (q := p - k)]
    --> ⊢ chargeVertex ν (vertexOf η W) p k p k = η * inChannel ν W 1 (0, p + k, p - k)
    exact chargeVertex_eq
  have key := dressed_nonneg G (W := vertexOf η W) (isKernel_ofTransfers (hW.const_mul η))
    (isMultiplier_gapOf inv η)
    (by simpa [Pi.inv_def, gapOf] using (hw.map (√2 ^ 3 * · / η ^ 2)).comp (‖·‖ : Space → ℝ))
    (fun k => by unfold gapOf; positivity [pos ‖k‖]) hγ
  --> key : 0 ≤ ((((∫ (k : Space), gapOf η w k * γ k ^ 2) + ∫ (k : Space), G.n k * (gapOf η w k * (1 - 2 * γ k))) - 2 * ∫ (k : Space), G.n k * ∫ (p : Space), γ p * chargeVertex ν (vertexOf η W) p k p k) + ∫ (k : Space), G.n k * sunsetDiagram ν (gapOf η w) (vertexOf η W) k) + 2 * ↑G.Γ (vertexOf η W) + ↑G.Γ (diagrams ν (gapOf η w) (vertexOf η W))
  simp only [field, sunsetDiagram_eq hη hW hw, G.Γ.congr (diagrams_eq hη), integral_const_mul,
    mul_left_comm (γ _), mul_left_comm (G.n _) η, mul_left_comm (G.n _) (_ ^ 3),
    show G.Γ (vertexOf η W) = _ from mean_const_mul G η W] at key
  --> key : 0 ≤ (… - 2 * (η * ∫ (a : Space), G.n a * ∫ (a_1 : Space), γ a_1 * mixed (inChannel ν W 1) (0, √2 • a_1, √2 • a)) + (√2 / √3) ^ 3 * ∫ (a : Space), G.n a * collisions ν (fun r => w (r / √3)) (byMomentum (mixed (inChannel ν W 0))) (legOf a)) + 2 * (η * mean G W) + ↑G.Γ (ofTransfers (parquet ν (-1) fun i => mixed (sandwich (fun r => w (r / 2)) 1 (mixed (inChannel ν W i)))))
  simpa only [mul_assoc, mean] using key

/-- The commutator in the plasmon square, as a function of `legOf` the momentum. -/
def commutator (e : Space → ℝ) (f : Triple → ℝ) (κ : Space) : ℝ :=
  ∫ z, e ((√2 / √3) • z - (√3)⁻¹ • κ) * ∫ p, orbital 0 0 0 p * f (κ, z, p)

/-- **The squares of one-body operators**, one for each value of the middle vector of `Y`. -/
theorem PlasmonLE.hop (low : PlasmonLE G e c) (hY : IsScalar Y) (hb : Decays b)
    (odd : ∀ Q y, ∫ p, orbital 0 0 0 p * Y (-Q, p, y) = -∫ p, orbital 0 0 0 p * Y (Q, p, y)) :
    0 ≤ c + (∫ p, b p ^ 2) - 2 * (∫ k, G.n k * ∫ p, b p * Y (0, p, -(√2 • k))) +
      ν⁻¹ * ((√2 / √3) ^ 3 *
        ∫ k, G.n k * traceOf (squared (byMomentum fun x => Y (x.1, x.2.2, x.2.1))) 1 (legOf k)) -
      2 / √ν * ((√2 / √3) ^ 3 *
        ∫ k, G.n k * commutator e (byMomentum fun x => Y (x.1, x.2.2, x.2.1)) (legOf k)) +
      ν⁻¹ * mean G fun x => mixed (squared Y) (-x.2.1, x.1, x.2.2) := by
  have ht := hY.decays.comp (fun x : Triple => (x.2.2 - x.2.1, x.1, (√2)⁻¹ • -(x.2.2 + x.2.1)))
    ⟨fun _ _ _ => by refine Prod.ext ?_ (Prod.ext ?_ ?_) <;> dsimp <;> module, fun ⟨p, q, k⟩ h => by
      --> x✝ : Triple;  p q k : Space
      --> h : ((p, q, k).2.2 - (p, q, k).2.1, (p, q, k).1, (√2)⁻¹ • -((p, q, k).2.2 + (p, q, k).2.1)) = 0
      --> ⊢ (p, q, k) = 0
      obtain ⟨rfl, rfl, h⟩ : k = q ∧ p = 0 ∧ k + q = 0 := by
        simpa [-smul_add, -neg_add_rev, sub_eq_zero] using h
      --> ⊢ (0, k, k) = 0
      simpa [← two_smul ℝ] using h⟩
  -- The ground state of the middle vector picks out the operator that goes into the plasmon square.
  --> ht : Decays fun x => Y (x.2.2 - x.2.1, x.1, (√2)⁻¹ • -(x.2.2 + x.2.1))
  have key := low.family ht hb (decays_orbital 0 0 0) (by simp [sq, integral_orbital_mul])
    fun q k => by simp only [← odd, neg_sub, add_comm]
  have shift (k Q : Space) : -(k + (k - Q)) = Q - (2 : ℝ) • k := by module
  have trace (k) := traceOf_byMomentum (fun _ => 1) (fun x => Y (x.1, x.2.2, x.2.1)) 1 k
  --> trace : ∀ (k : Space), (√2 / √3) ^ 3 * traceOf (sandwich (fun r => 1) 2⁻¹ (byMomentum fun x => Y (x.1, x.2.2, x.2.1))) 1 (legOf k) = ∫ (y : Space) (Q : Space), 1 * (Y ((Q, (√2)⁻¹ • (Q - 2 • k), y).1, (Q, (√2)⁻¹ • (Q - 2 • k), y).2.2, (Q, (√2)⁻¹ • (Q - 2 • k), y).2.1) * Y ((Q, (√2)⁻¹ • (Q - 2 • k), 1 • y).1, (Q, (√2)⁻¹ • (Q - 2 • k), 1 • y).2.2, (Q, (√2)⁻¹ • (Q - 2 • k), 1 • y).2.1))
  simp only [← integral_const_mul ((√2 / √3) ^ 3), mul_left_comm _ (G.n _)]
  -- It remains to change variables in the mean field, the self-energy, the commutator and the
  -- two-body term.
  --> ⊢ 0 ≤ ((… + ν⁻¹ * ∫ (a : Space), G.n a * ((√2 / √3) ^ 3 * traceOf … 1 (legOf a))) - 2 / √ν * ∫ (a : Space), G.n a * ((√2 / √3) ^ 3 * commutator e … (legOf a))) + …
  refine key.trans_eq (congrArg₂ _ (congrArg₂ _ (congrArg₂ _ ?_ ?_) ?_) (congrArg _ ?_))
  --> ⊢ (c + ∫ (p : Space), b p ^ 2) - 2 * ∫ (k : Space), G.n k * ∫ (p : Space), b p * Y ((p, k, k).2.2 - (p, k, k).2.1, (p, k, k).1, (√2)⁻¹ • -((p, k, k).2.2 + (p, k, k).2.1)) = (c + ∫ (p : Space), b p ^ 2) - …
  · simp only [sub_self, smul_neg, sqrt_two_smul, two_smul]
  --> ⊢ ν⁻¹ * ∫ (k : Space), G.n k * ∫ (p : Space) (q : Space), Y ((p, q, k).2.2 - (p, q, k).2.1, (p, q, k).1, (√2)⁻¹ • -((p, q, k).2.2 + (p, q, k).2.1)) ^ 2 = …
  · refine congrArg _ (congrArg _ (funext fun k => congrArg _ (.trans ?_ (trace k).symm)))
    --> k : Space
    --> ⊢ … = ∫ (y : Space) (Q : Space), 1 * (Y ((Q, (√2)⁻¹ • (Q - 2 • k), y).1, (Q, (√2)⁻¹ • (Q - 2 • k), y).2.2, (Q, (√2)⁻¹ • (Q - 2 • k), y).2.1) * Y ((Q, (√2)⁻¹ • (Q - 2 • k), 1 • y).1, (Q, (√2)⁻¹ • (Q - 2 • k), 1 • y).2.2, (Q, (√2)⁻¹ • (Q - 2 • k), 1 • y).2.1))
    refine congrArg _ (funext fun p => (integral_sub_left_eq_self _ _ k).symm.trans ?_)
    --> p : Space
    --> ⊢ ∫ (x : Space), Y ((p, k - x, k).2.2 - (p, k - x, k).2.1, (p, k - x, k).1, (√2)⁻¹ • -((p, k - x, k).2.2 + (p, k - x, k).2.1)) ^ 2 ∂volume = ∫ (Q : Space), 1 * (Y ((Q, (√2)⁻¹ • (Q - 2 • k), p).1, (Q, (√2)⁻¹ • (Q - 2 • k), p).2.2, (Q, (√2)⁻¹ • (Q - 2 • k), p).2.1) * Y ((Q, (√2)⁻¹ • (Q - 2 • k), 1 • p).1, (Q, (√2)⁻¹ • (Q - 2 • k), 1 • p).2.2, (Q, (√2)⁻¹ • (Q - 2 • k), 1 • p).2.1))
    simp only [sub_sub_cancel, shift, one_mul, one_smul, sq]
  --> ⊢ 2 / √ν * ∫ (k : Space), G.n k * ∫ (q : Space), e (k - q) * ∫ (p : Space), orbital 0 0 0 p * Y ((p, q, k).2.2 - (p, q, k).2.1, (p, q, k).1, (√2)⁻¹ • -((p, q, k).2.2 + (p, q, k).2.1)) = …
  · refine congrArg _ (congrArg _ (funext fun k => congrArg _ ?_))
    --> k : Space  ⊢ … = (√2 / √3) ^ 3 * commutator e … (legOf k)
    rw [← integral_sub_left_eq_self _ _ k]
    --> ⊢ ∫ (x : Space), e (k - (k - x)) * ∫ (p : Space), orbital 0 0 0 p * Y ((p, k - x, k).2.2 - (p, k - x, k).2.1, (p, k - x, k).1, (√2)⁻¹ • -((p, k - x, k).2.2 + (p, k - x, k).2.1)) ∂volume = …
    simp only [sub_sub_cancel, shift]
    --> ⊢ ∫ (x : Space), e x * ∫ (p : Space), orbital 0 0 0 p * Y (x, p, (√2)⁻¹ • (x - 2 • k)) ∂volume = …
    exact integral_byMomentum (fun x => e x.2 * ∫ p, orbital 0 0 0 p * Y (x.2, p, x.1)) k
  --> ⊢ (↑G.Γ fun k₁ k₂ k₃ k₄ => ∫ (p : Space), Y ((p, k₃, k₁).2.2 - (p, k₃, k₁).2.1, (p, k₃, k₁).1, (√2)⁻¹ • -((p, k₃, k₁).2.2 + (p, k₃, k₁).2.1)) * Y ((p, k₂, k₄).2.2 - (p, k₂, k₄).2.1, (p, k₂, k₄).1, (√2)⁻¹ • -((p, k₂, k₄).2.2 + (p, k₂, k₄).2.1))) = …
  · refine G.Γ.congr fun a b c d h => ?_
    --> low : PlasmonLE G e c✝;  hb : Decays b✝;  a b c d : Space;  h : a + b = c + d
    --> ⊢ ∫ (p : Space), Y ((p, c, a).2.2 - (p, c, a).2.1, (p, c, a).1, (√2)⁻¹ • -((p, c, a).2.2 + (p, c, a).2.1)) * Y ((p, b, d).2.2 - (p, b, d).2.1, (p, b, d).1, (√2)⁻¹ • -((p, b, d).2.2 + (p, b, d).2.1)) = ofTransfers (fun x => …) a b c d
    obtain rfl := eq_sub_of_add_eq h
    --> h : c + d - b + b = c + d
    --> ⊢ ∫ (p : Space), Y ((p, c, c + d - b).2.2 - (p, c, c + d - b).2.1, (p, c, c + d - b).1, (√2)⁻¹ • -((p, c, c + d - b).2.2 + (p, c, c + d - b).2.1)) * … = ofTransfers … (c + d - b) b c d
    rw [ofTransfers, mixed_apply, hY.squared.apply_neg]
    --> ⊢ … = squared Y ((c + d - b + b, c + d - b - c, c + d - b - d).2.1, -((√2)⁻¹ • ((c + d - b + b, c + d - b - c, c + d - b - d).1 + (c + d - b + b, c + d - b - c, c + d - b - d).2.2)), -((√2)⁻¹ • ((c + d - b + b, c + d - b - c, c + d - b - d).1 - (c + d - b + b, c + d - b - c, c + d - b - d).2.2)))
    simp only [between, one_mul, ← smul_neg]
    --> ⊢ ∫ (p : Space), Y (c + d - b - c, p, (√2)⁻¹ • -(c + d - b + c)) * Y (d - b, p, (√2)⁻¹ • -(d + b)) = ∫ (z : Space), Y (c + d - b - c, z, (√2)⁻¹ • -(c + d - b + b + (c + d - b - d))) * Y (c + d - b - c, z, (√2)⁻¹ • -(c + d - b + b - (c + d - b - d)))
    abel_nf

end Jellium.Parquet

end

end Jellium.Lower.Parquet.Diagrams

section Jellium.Lower.Parquet.OneBody

/-!
# The mean of a small one-body energy

The occupations `n` of a gas lie between 0 and 1, and have the integral `F`. So by Cauchy and
Schwarz, the mean of a one-body energy is at most `√F` times its norm in `L²`, which we call its
*size*.

The last file of this folder, `Main.lean`, has a guide to the others.
-/

open Finset MeasureTheory Real
open scoped Shortcuts

namespace Jellium.Gas

variable {a : ℝ} {ν F : ℝ} {f : Space → ℝ} (G : Gas ν F)

theorem hasIntegral_variance : HasIntegral G.variance (∫ k, G.variance k) :=
  ⟨G.integrable_variance, rfl⟩

/-- The integral of `n²` is that of `n`, less that of `n (1 - n)`. -/
theorem hasIntegral_sq : HasIntegral (G.n · ^ 2) (F - ∫ k, G.variance k) :=
  (G.hasIntegral_n.sub G.hasIntegral_variance).congr (fun _ => by rw [variance]; ring) rfl

/-- A one-body energy of small size has a small mean, because `∫ n² ≤ F`. -/
theorem abs_integral_n_mul_le (h : L2NormLE f a) {c : ℝ} (hc : 1 ≤ c ^ 2) :
    |∫ k, G.n k * f (c • k)| ≤ √F * a := by
  have mean := G.occupy (h.1.isMultiplier.comp (c • ·))
  --> mean : HasIntegral (fun k => G.n k * f (c • k)) (∫ (k : Space), G.n k * f (c • k))
  grw [mean.abs_le G.hasIntegral_sq (h.1.sq.hasIntegral.comp_smul c (by rintro rfl; /-> hc : 1 ≤ 0 ^ 2;  mean : HasIntegral (fun k => G.n k * f (0 • k)) (∫ (k : Space), G.n k * f (0 • k))  ⊢ False -/ linarith)),
    sub_le_self F (integral_nonneg G.variance_nonneg),
    div_le_self (by positivity) (one_le_pow₀ ((one_le_sq_iff_one_le_abs c).1 hc)), ← l2Norm, h.2]

end Jellium.Gas

end Jellium.Lower.Parquet.OneBody

section Jellium.Lower.Parquet.Squares

/-!
# The sum of the squares

A certificate consists of one cubic square, a pair square and a family of one-body squares. We
share their linear terms among the three channels, so as to cancel the products in each. What
doesn't cancel is the channel's `tail`. If the tails vanished, then we would have solved equations
like those of parquet theory, and only one-body terms would remain (`Squares.IsValid.le`). These
form a band, which we fill as for free electrons (`Squares.IsValid.le_of_levels`).

The channels are numbered `0` for pairs, `1` for charge and `2` for spin.
-/

open MeasureTheory Jellium.Oscillator
open scoped Shortcuts

noncomputable section

namespace Jellium.Parquet

/-- The functions that make up a certificate. -/
structure Squares where
  /-- The number of spin states. -/
  ν : ℝ
  /-- The shape of the vertex, as a function of the transfers. -/
  dressing : Triple → ℝ
  /-- The weight of the cubic square at each momentum, which is a multiple of `1 / Δ`. -/
  weight : ℝ → ℝ
  /-- The strength of the vertex. -/
  strength : ℝ
  /-- The shift `γ`. At best it is the occupation plus a mean field over the gap. -/
  shift : Space → ℝ
  /-- The kernel of the pair square. Its middle vector labels the terms. -/
  pair : Triple → ℝ
  /-- The term of the pair square that is linear in that kernel. -/
  repulsion : Triple → ℝ
  /-- The kernel of the one-body operators, which its middle vector labels. -/
  hop : Triple → ℝ
  /-- The constant terms of the one-body operators. -/
  offset : Space → ℝ
  /-- The amplitude of the density in the plasmon square. -/
  amplitude : Space → ℝ
  /-- The part of the linear terms that we book in the direct channel. -/
  direct : Triple → ℝ
  /-- Minus the part of the linear terms that we book in the exchange channel. -/
  exchange : Triple → ℝ

/-- The functions are regular, and the first one-body operator is odd, like a current. -/
structure Squares.IsValid (s : Squares) : Prop where
  dressing : IsScalar s.dressing
  pair : IsScalar s.pair
  repulsion : IsScalar s.repulsion
  hop : IsScalar s.hop
  direct : IsScalar s.direct
  exchange : IsScalar s.exchange
  weight : IsMultiplier s.weight
  inverse : IsMultiplier s.weight⁻¹
  pos r : 0 < s.weight r
  shift : Decays s.shift
  offset : Decays s.offset
  amplitude : IsMultiplier s.amplitude
  odd Q y : ∫ p, orbital 0 0 0 p * s.hop (-Q, p, y) = -∫ p, orbital 0 0 0 p * s.hop (Q, p, y)

variable {ν : ℝ} {w : ℝ → ℝ} {e : Space → ℝ} {f g l : Triple → ℝ}

/-- The two-body terms of one channel, as a function of the transfers. Here `f` is the factor of the
cubic square, `g` is that of a quadratic square, and `l` is the linear term. -/
def tailOf (w : ℝ → ℝ) (f g l : Triple → ℝ) : Triple → ℝ :=
  evenPart (mixed fun x => sandwich w 1 f x + squared g x + 2 * l x)

/-- The two-body terms of a pair square with the linear term `l` and the kernel `g`, as a function
of the transfers. -/
def pairTermsOf (l g : Triple → ℝ) (x : Triple) : ℝ :=
  mixed (fun x => 2 * l x - squared g x) (x.1, x.2.2, x.2.1)

/-- The one-body terms that the kernels alone give. The plasmon square gains a commutator, while the
cubic square `f` and the one-body operators `g` each cost a trace. -/
def selfEnergyOf (ν : ℝ) (w : ℝ → ℝ) (e : Space → ℝ) (f g : Triple → ℝ) (κ : Space) : ℝ :=
  (√2 / √3) ^ 3 * (2 / √ν * commutator e g κ - (collisions ν w f κ + ν⁻¹ * traceOf (squared g) 1 κ))

theorem isScalar_tailOf (hw : IsMultiplier w) (hf : IsScalar f) (hg : IsScalar g)
    (hl : IsScalar l) : IsScalar (tailOf w f g l) :=
  (((hf.sandwich hw 1).add hg.squared).add (hl.const_mul 2)).mixed.evenPart

theorem IsScalar.decays_traceOf (h : IsScalar f) (s : ℝ) : Decays (traceOf f s) :=
  (h.decays.comp fun x : Space × Space => (x.1, x.2, s • x.2)).integral

theorem IsScalar.decays_collisions (h : IsScalar f) (ν : ℝ) (hw : IsMultiplier w) :
    Decays (collisions ν w f) :=
  (((h.sandwich hw _).decays_traceOf 1).const_mul ν).sub ((h.sandwich hw _).decays_traceOf _)

theorem IsScalar.decays_commutator (h : IsScalar g) (he : IsMultiplier e) :
    Decays (commutator e g) :=
  ((he.comp fun x : Space × Space => (√2 / √3) • x.2 - (√3)⁻¹ • x.1).mul
    (((decays_orbital 0 0 0).mul_prod h.decays).comp
      fun x : (Space × Space) × Space => (x.2, x.1.1, x.1.2, x.2)).integral).integral

theorem IsScalar.decays_field (h : IsScalar f) (he : Decays e) (r : ℝ) :
    Decays fun y => ∫ p, e p * f (0, r • p, y) :=
  ((he.mul_prod h.decays).comp fun x : Space × Space => (x.2, 0, r • x.2, x.1)).integral

namespace Squares

variable (s : Squares)

/-- The share of each channel in the cubic square's linear term. -/
def share : ℕ → Triple → ℝ
  | 0 => inChannel s.ν (fun x => s.strength * s.dressing x + (s.exchange x - s.direct x)) 0
  | 1 => fun x => s.ν * s.direct (x.2.1, x.1, x.2.2) + inChannel s.ν s.exchange 2 x
  | _ => inChannel s.ν s.exchange 2

/-- The factor of the cubic square in each channel. Number `3` is for the self-energy. -/
def factor : ℕ → Triple → ℝ
  | 3 => byMomentum (mixed (inChannel s.ν s.dressing 0))
  | c => mixed (inChannel s.ν s.dressing c)

/-- The factors of the quadratic squares in each channel. Number `3` is for the self-energy. -/
def quadratic : ℕ → Triple → ℝ
  | 0 => s.pair
  | 1 => s.hop
  | 3 => byMomentum fun x => s.hop (x.1, x.2.2, x.2.1)
  | _ => fun _ => 0

/-- The linear terms in each channel. -/
def linear : ℕ → Triple → ℝ
  | 0 => fun x => mixed (s.share 0) x - s.repulsion x
  | c => mixed (s.share c)

/-- What doesn't cancel in the channel `c`. -/
def tail (c : ℕ) : Triple → ℝ :=
  tailOf (fun r => s.weight (r / 2)) (s.factor c) (s.quadratic c) (s.linear c)

/-- The self-energy of the certificate, as a function of `legOf` the momentum. -/
def selfEnergy : Space → ℝ :=
  selfEnergyOf s.ν (fun r => s.weight (r / √3)) s.amplitude (s.factor 3) (s.quadratic 3)

/-- The one-body terms that come from the constant terms, at `√2` times the momentum. -/
def meanField (y : Space) : ℝ :=
  2 * (s.strength * (∫ p, s.shift p * s.factor 1 (0, √2 • p, y)) +
    ∫ p, s.offset p * s.hop (0, p, -y))

/-- The gap `Δ`, which is about the distance from the Fermi level. -/
def gap : Space → ℝ := gapOf s.strength s.weight

/-- What the pair square leaves of the repulsion. -/
def pairTerms : Triple → ℝ := pairTermsOf s.repulsion s.pair

namespace IsValid

variable {s} (h : s.IsValid) {F c : ℝ} (G : Gas s.ν F)
include h

theorem factor (c : ℕ) : IsScalar (s.factor c) := by
  unfold Squares.factor
  --> ⊢ IsScalar (match (motive := ℕ → Triple → ℝ) c with | 3 => byMomentum (mixed (inChannel s.ν s.dressing 0)) | c => mixed (inChannel s.ν s.dressing c))
  split
  --> ⊢ IsScalar (byMomentum (mixed (inChannel s.ν s.dressing 0)))
  exacts [(h.dressing.inChannel _ 0).mixed.byMomentum, (h.dressing.inChannel _ _).mixed]

theorem quadratic (c : ℕ) : IsScalar (s.quadratic c) := by
  unfold Squares.quadratic
  --> ⊢ IsScalar (match (motive := ℕ → Triple → ℝ) c with | 0 => s.pair | 1 => s.hop | 3 => byMomentum fun x => s.hop (x.1, x.2.2, x.2.1) | x => fun x => 0)
  split
  --> ⊢ IsScalar s.pair
  exacts [h.pair, h.hop, h.hop.swap₁₂.byMomentum, ⟨.zero, by simp⟩]

theorem linear : ∀ c, IsScalar (s.linear c)
  | 0 => (((h.dressing.const_mul _).add (h.exchange.sub h.direct)).inChannel s.ν 0).mixed.sub
    h.repulsion
  | 1 => ((h.direct.swap₀₁.const_mul _).add (h.exchange.inChannel _ 2)).mixed
  | _ + 2 => (h.exchange.inChannel s.ν 2).mixed

theorem tail (c : ℕ) : IsScalar (s.tail c) :=
  isScalar_tailOf (h.weight.comp (· / 2)) (h.factor c) (h.quadratic c) (h.linear c)

/-- The way in which we share the linear terms doesn't affect the sum of the tails. -/
theorem mean_tails : mean G (parquet s.ν 1 s.tail) + mean G s.pairTerms =
    mean G (parquet s.ν (-1) fun c => mixed (sandwich (fun r => s.weight (r / 2)) 1 (s.factor c))) +
      2 * s.strength * mean G s.dressing +
      s.ν⁻¹ * mean G fun x => mixed (squared s.hop) (-x.2.1, x.1, x.2.2) := by
  have cubic (c) := ((h.factor c).sandwich (h.weight.comp (· / 2)) 1).mixed
  --> cubic : ∀ (c : ℕ), IsScalar (mixed (sandwich (fun x => s.weight (x / 2)) 1 (s.factor c)))
  have products (c) := (cubic c).add (h.quadratic c).squared.mixed
  --> products : ∀ (c : ℕ), IsScalar fun x => mixed (sandwich (fun x => s.weight (x / 2)) 1 (s.factor c)) x + mixed (squared (s.quadratic c)) x
  have linear (c) := (h.linear c).mixed.const_mul 2
  --> linear : ∀ (c : ℕ), IsScalar fun x => 2 * mixed (s.linear c) x
  have pair : IsScalar s.pairTerms := ((h.repulsion.const_mul 2).sub h.pair.squared).mixed.swap₁₂
  have dressing := h.dressing.const_mul (2 * s.strength)
  --> dressing : IsScalar fun x => 2 * s.strength * s.dressing x
  rw [show mean G (parquet s.ν 1 s.tail) = _ from
      (mean_parquet G (σ := 1) fun c => (products c).add (linear c)).symm,
    parquet_add, mean_add G (isScalar_parquet products) (isScalar_parquet linear),
    mean_parquet G products, ← mean_parquet G (σ := -1) products,
    ← mean_add G (isScalar_parquet products) (isScalar_parquet linear),
    ← mean_add G ((isScalar_parquet products).add (isScalar_parquet linear)) pair, ← mean_const_mul,
    ← mean_const_mul, ← mean_add G (isScalar_parquet cubic) dressing,
    ← mean_add G
      ((isScalar_parquet cubic).add dressing) (h.hop.squared.mixed.reflect₀.swap₀₁.const_mul _)]
  refine congrArg _ (funext fun x => ?_)
  --> x : Triple
  --> ⊢ parquet s.ν (-1) (fun c x => mixed (sandwich (fun x => s.weight (x / 2)) 1 (s.factor c)) x + mixed (squared (s.quadratic c)) x) x + parquet s.ν 1 (fun c x => 2 * mixed (s.linear c) x) x + s.pairTerms x = parquet s.ν (-1) (fun c => mixed (sandwich (fun x => s.weight (x / 2)) 1 (s.factor c))) x + 2 * s.strength * s.dressing x + s.ν⁻¹ * mixed (squared s.hop) (-(x.2.1, x.1, x.2.2).1, (x.2.1, x.1, x.2.2).2)
  simp only [parquet, Squares.linear, Squares.quadratic, share, pairTerms, pairTermsOf, inChannel,
    mixLast, mix_mix half_add_half, neg_smul, one_smul, between, mul_zero, integral_zero]
  field [(one_pos.trans_le G.spins_mem.1).ne']

theorem decays_selfEnergy : Decays s.selfEnergy :=
  ((((h.quadratic 3).decays_commutator h.amplitude).const_mul _).sub
    (((h.factor 3).decays_collisions s.ν (h.weight.comp _)).add
      (((h.quadratic 3).squared.decays_traceOf 1).const_mul _))).const_mul _

theorem decays_meanField : Decays s.meanField :=
  (((((h.factor 1).decays_field h.shift √2).const_mul s.strength).add
    (h.hop.reflect.decays_field h.offset 1)).const_mul 2).congr (by simp [meanField])

theorem isMultiplier_gap : IsMultiplier s.gap := isMultiplier_gapOf h.inverse _

/-- **The sum of the squares**, which is equation (7) of the paper. If the potential energy is at
most `c`, as far as the pair square and the plasmon square can tell, then so are these one-body
terms, less the mean of the tails. -/
theorem le (hs : s.strength ≠ 0) (low : PlasmonLE G s.amplitude (c - mean G s.pairTerms)) :
    (∫ k, G.n k * s.selfEnergy (legOf k)) + (∫ k, G.n k * s.meanField (√2 • k)) -
      (∫ k, G.n k * (s.gap k * (1 - 2 * s.shift k))) - (∫ k, s.gap k * s.shift k ^ 2) -
      (∫ p, s.offset p ^ 2) - mean G (parquet s.ν 1 s.tail) ≤ c := by
  -- We split the self-energy and the mean field into the parts that come from each square.
  have leg {ε} (hε : Decays ε) := G.occupy (hε.isMultiplier.comp legOf (by unfold legOf; /-> ε : Space → ℝ;  hε : Decays ε  ⊢ Measurable fun k => -(2 / √3) • k -/ fun_prop))
  --> leg : ∀ {ε : Space → ℝ}, Decays ε → HasIntegral (fun k => G.n k * ε (legOf k)) (∫ (k : Space), G.n k * ε (legOf k))
  have field {b f} (hb : Decays b) (hf : IsScalar f) (r : ℝ) :=
    G.occupy ((hf.decays_field hb r).isMultiplier.comp (√2 • ·))
  --> field : ∀ {b : Space → ℝ} {f : Triple → ℝ}, Decays b → IsScalar f → ∀ (r : ℝ), HasIntegral (fun k => G.n k * ∫ (p : Space), b p * f (0, r • p, √2 • k)) (∫ (k : Space), G.n k * ∫ (p : Space), b p * f (0, r • p, √2 • k))
  have gain := (leg ((h.quadratic 3).decays_commutator h.amplitude)).const_mul (2 / √s.ν)
  --> gain : HasIntegral (fun x => 2 / √s.ν * (G.n x * commutator s.amplitude (s.quadratic 3) (legOf x))) (2 / √s.ν * ∫ (k : Space), G.n k * commutator s.amplitude (s.quadratic 3) (legOf k))
  have loss := (leg ((h.factor 3).decays_collisions s.ν (h.weight.comp (· / √3)))).add
    ((leg ((h.quadratic 3).squared.decays_traceOf 1)).const_mul s.ν⁻¹)
  --> loss : HasIntegral (fun x => G.n x * collisions s.ν (fun x => s.weight (x / √3)) (s.factor 3) (legOf x) + s.ν⁻¹ * (G.n x * traceOf (squared (s.quadratic 3)) 1 (legOf x))) ((∫ (k : Space), G.n k * collisions s.ν (fun x => s.weight (x / √3)) (s.factor 3) (legOf k)) + s.ν⁻¹ * ∫ (k : Space), G.n k * traceOf (squared (s.quadratic 3)) 1 (legOf k))
  have self : HasIntegral (fun k => G.n k * s.selfEnergy (legOf k)) _ :=
    ((gain.sub loss).const_mul ((√2 / √3) ^ 3)).congr
      (fun _ => by rw [selfEnergy, selfEnergyOf]; ring) rfl
  --> self : HasIntegral (fun k => G.n k * s.selfEnergy (legOf k)) ((√2 / √3) ^ 3 * ((2 / √s.ν * ∫ (k : Space), G.n k * commutator s.amplitude (s.quadratic 3) (legOf k)) - ((∫ (k : Space), G.n k * collisions s.ν (fun x => s.weight (x / √3)) (s.factor 3) (legOf k)) + s.ν⁻¹ * ∫ (k : Space), G.n k * traceOf (squared (s.quadratic 3)) 1 (legOf k))))
  have fields :=
    ((field h.shift (h.factor 1) √2).const_mul s.strength).add (field h.offset h.hop.reflect 1)
  have both : HasIntegral (fun k => G.n k * s.meanField (√2 • k)) _ :=
    (fields.const_mul 2).congr (fun _ => by simp only [meanField, one_smul]; ring) rfl
  -- The two-body terms of the squares add up to the tails.
  --> both : HasIntegral (fun k => G.n k * s.meanField (√2 • k)) (2 * ((s.strength * ∫ (k : Space), G.n k * ∫ (p : Space), s.shift p * s.factor 1 (0, √2 • p, √2 • k)) + ∫ (k : Space), G.n k * ∫ (p : Space), s.offset p * s.hop ((0, 1 • p, √2 • k).1, (0, 1 • p, √2 • k).2.1, -(0, 1 • p, √2 • k).2.2)))
  have tails := h.mean_tails G
  --> tails : mean G (parquet s.ν 1 s.tail) + mean G s.pairTerms = mean G (parquet s.ν (-1) fun c => mixed (sandwich (fun r => s.weight (r / 2)) 1 (s.factor c))) + 2 * s.strength * mean G s.dressing + s.ν⁻¹ * mean G fun x => mixed (squared s.hop) (-x.2.1, x.1, x.2.2)
  have cubic := cubic_nonneg G hs h.dressing.decays h.weight h.inverse h.pos h.shift
  unfold parquet at tails cubic ⊢
  --> ⊢ (… - mean G fun x => s.tail 0 (x.1, x.2.2, x.2.1) + s.ν⁻¹ * (s.tail 1 (1 • x.2.1, x.1, x.2.2) - s.tail 2 (1 • x.2.1, x.1, x.2.2)) - s.tail 2 (1 • x.2.2, x.1, x.2.1)) ≤ c
  simp only [self.eq, both.eq, one_smul, Squares.factor, Squares.quadratic, gap] at tails ⊢
  linear_combination cubic + low.hop h.hop h.offset h.odd - tails

/-- **The band**, which is the theorem (11) of the paper. Let the kinetic energy `ε` have the mean
`T`. Let `A` and `B` be close to the self-energy and the mean field, and let the tails cost at most
`a + b ∫ n (1 - n)`, which we replace by its tangent at `n = n₀`. If every level then lies above
`μ`, the occupations drop out, and we have a lower bound on the energy `T + c`. -/
theorem le_of_levels {ε A B n₀ : Space → ℝ} {T δ δ' a b μ d : ℝ} (hs : s.strength ≠ 0)
    (low : PlasmonLE G s.amplitude (c - mean G s.pairTerms))
    (kinetic : HasIntegral (fun k => G.n k * ε k) T)
    (self : L2NormLE (fun x => s.selfEnergy x - A x) δ)
    (field : L2NormLE (fun x => s.meanField x - B x) δ')
    (tails : mean G (parquet s.ν 1 s.tail) ≤ a + b * ∫ k, G.variance k) (hb : 0 ≤ b)
    (level : ∀ k,
      μ ≤ ε k + (A (legOf k) + B (√2 • k)) - s.gap k * (1 - 2 * s.shift k) - b * (1 - 2 * n₀ k))
    (cost : HasIntegral (fun k => s.gap k * s.shift k ^ 2 + b * n₀ k ^ 2) d) :
    F * μ - a - d - (∫ p, s.offset p ^ 2) - √F * (δ + δ') ≤ T + c := by
  have sum {f} (hf : Decays f) (r : ℝ) := G.occupy (hf.isMultiplier.comp (r • ·))
  --> sum : ∀ {f : Space → ℝ}, Decays f → ∀ (r : ℝ), HasIntegral (fun k => G.n k * f (r • k)) (∫ (k : Space), G.n k * f (r • k))
  have meanA := (sum h.decays_selfEnergy (-(2 / √3))).sub (sum self.1 (-(2 / √3)))
  --> meanA : HasIntegral (fun x => G.n x * s.selfEnergy (-(2 / √3) • x) - G.n x * (s.selfEnergy (-(2 / √3) • x) - A (-(2 / √3) • x))) ((∫ (k : Space), G.n k * s.selfEnergy (-(2 / √3) • k)) - ∫ (k : Space), G.n k * (s.selfEnergy (-(2 / √3) • k) - A (-(2 / √3) • k)))
  have meanB := (sum h.decays_meanField √2).sub (sum field.1 √2)
  --> meanB : HasIntegral (fun x => G.n x * s.meanField (√2 • x) - G.n x * (s.meanField (√2 • x) - B (√2 • x))) ((∫ (k : Space), G.n k * s.meanField (√2 • k)) - ∫ (k : Space), G.n k * (s.meanField (√2 • k) - B (√2 • k)))
  have linear := HasIntegral.mk ((h.shift.isMultiplier.map (1 - 2 * ·)).integrable
    (h.isMultiplier_gap.integrable G.hasIntegral_n.integrable)) rfl
  --> linear : HasIntegral (fun x => G.n x * s.gap x * (1 - 2 * s.shift x)) (∫ (x : Space), G.n x * s.gap x * (1 - 2 * s.shift x))
  have square := linear.add (h.isMultiplier_gap.mul h.shift.sq).hasIntegral
  -- We start from the sum of the squares, and add the condition on the levels, weighted by the
  -- occupations.
  --> square : HasIntegral (fun x => G.n x * s.gap x * (1 - 2 * s.shift x) + s.gap x * s.shift x ^ 2) ((∫ (x : Space), G.n x * s.gap x * (1 - 2 * s.shift x)) + ∫ (x : Space), s.gap x * s.shift x ^ 2)
  have squares := h.le G hs low
  --> squares : (((((∫ (k : Space), G.n k * s.selfEnergy (legOf k)) + ∫ (k : Space), G.n k * s.meanField (√2 • k)) - ∫ (k : Space), G.n k * (s.gap k * (1 - 2 * s.shift k))) - ∫ (k : Space), s.gap k * s.shift k ^ 2) - ∫ (p : Space), s.offset p ^ 2) - mean G (parquet s.ν 1 s.tail) ≤ c
  unfold legOf at level squares
  --> level : ∀ (k : Space), μ ≤ ε k + (A (-(2 / √3) • k) + B (√2 • k)) - s.gap k * (1 - 2 * s.shift k) - b * (1 - 2 * n₀ k)
  --> squares : (((((∫ (k : Space), G.n k * s.selfEnergy (-(2 / √3) • k)) + …) - …) - …) - ∫ (p : Space), s.offset p ^ 2) - mean G (parquet s.ν 1 s.tail) ≤ c
  have filled :=
    (square.add ((G.hasIntegral_n.const_mul μ).add (G.hasIntegral_variance.const_mul b))).le
      ((kinetic.add (meanA.add meanB)).add cost) fun k => by
        --> k : Space
        --> ⊢ G.n k * s.gap k * (1 - 2 * s.shift k) + s.gap k * s.shift k ^ 2 + (μ * G.n k + b * G.variance k) ≤ G.n k * ε k + (G.n k * s.selfEnergy (-(2 / √3) • k) - G.n k * (s.selfEnergy (-(2 / √3) • k) - A (-(2 / √3) • k)) + (G.n k * s.meanField (√2 • k) - G.n k * (s.meanField (√2 • k) - B (√2 • k)))) + (s.gap k * s.shift k ^ 2 + b * n₀ k ^ 2)
        rw [Gas.variance]
        --> ⊢ … + (μ * G.n k + b * (G.n k * (1 - G.n k))) ≤ …
        linear_combination mul_le_mul_of_nonneg_left (level k) (G.n_nonneg k) +
          b * sq_nonneg (G.n k - n₀ k)
  --> filled : ((∫ (x : Space), G.n x * s.gap x * (1 - 2 * s.shift x)) + ∫ (x : Space), s.gap x * s.shift x ^ 2) + (μ * F + b * ∫ (k : Space), G.variance k) ≤ T + (((∫ (k : Space), G.n k * s.selfEnergy (-(2 / √3) • k)) - ∫ (k : Space), G.n k * (s.selfEnergy (-(2 / √3) • k) - A (-(2 / √3) • k))) + ((∫ (k : Space), G.n k * s.meanField (√2 • k)) - ∫ (k : Space), G.n k * (s.meanField (√2 • k) - B (√2 • k)))) + d
  simp only [mul_assoc] at filled
  -- Cauchy and Schwarz bound what `A` and `B` miss.
  --> filled : ((∫ (x : Space), G.n x * (s.gap x * (1 - 2 * s.shift x))) + …) + … ≤ …
  linear_combination squares + filled + tails +
    neg_le_of_abs_le (G.abs_integral_n_mul_le self (c := -(2 / √3)) (by norm_num [div_pow])) +
    neg_le_of_abs_le (G.abs_integral_n_mul_le field (c := √2) (by simp))

end IsValid

end Squares

end Jellium.Parquet

end

end Jellium.Lower.Parquet.Squares

section Jellium.Lower.Chain.Gram

/-!
# Gram kernels

This folder proves that a kernel with a small Hilbert-Schmidt norm has a small cumulant. The
condition T2 trades a cubic operator for its square, which we turn into a new cubic operator and
trade again (see `Chain.Main`). That square has a part in each channel. Here we estimate a part in
its own channel, `Chain.Crossed` estimates it in the others, and `Chain.Step` adds them up.

At each transfer `Q = r + s`, an *amplitude* `φ (p, r, s)` is an operator from functions of `r` to
functions of `p`. Its *Gram kernel* is `φᵀ φ`, averaged over the exchange of `r` and `s`.

The cross term of T2 has the form `√δ c† X`, where the *gap* `δ` is a weight of our choice. To bring
the Gram kernel into that form, one of its momenta must become that of `c†`. We share it between two
candidates in proportion to their gaps, and divide by `√δ`. The result is a new amplitude, the
`piece`.

## Main statements

If the gap bounds the Gram kernel, then the piece is no larger than `φ`:

* `GramLE.act_piece_le`: as an operator;
* `GramLE.diagonal_piece_le`: column by column, and hence in the Hilbert-Schmidt norm.
-/

open MeasureTheory Real
open scoped Shortcuts

noncomputable section

namespace Jellium.Chain

variable {φ : Triple → ℝ} {E δ f u v : Space → ℝ}

/-- The amplitude with `r` and `s` exchanged. -/
abbrev mirror (φ : Triple → ℝ) (k : Triple) : ℝ := φ (k.1, k.2.2, k.2.1)

/-- The inner product of two columns of an amplitude. -/
def overlap (φ : Triple → ℝ) (r s r' s' : Space) : ℝ := ∫ p, φ (p, r, s) * φ (p, r', s')

/-- The kernel of `φᵀ φ` between the pairs `(r, s)` and `(r', s')`, averaged with its mirror
image. -/
def gramKernel (φ : Triple → ℝ) (r s r' s' : Space) : ℝ :=
  2⁻¹ * (overlap φ r s r' s' + overlap φ s r s' r')

/-- The diagonal of the Gram kernel, which is the mean squared norm of a column and its mirror
image. -/
def diagonal (φ : Triple → ℝ) (k : Space × Space) : ℝ := gramKernel φ k.1 k.2 k.1 k.2

/-- The amplitude as an operator at the transfer `Q`. -/
def act (φ : Triple → ℝ) (Q : Space) (f : Space → ℝ) (p : Space) : ℝ := ∫ r, φ (p, r, Q - r) * f r

theorem diagonal_eq (φ : Triple → ℝ) (r s : Space) :
    diagonal φ (r, s) = 2⁻¹ * ((∫ p, φ (p, r, s) ^ 2) + ∫ p, φ (p, s, r) ^ 2) := by
  simp only [diagonal, gramKernel, overlap, sq]

theorem diagonal_nonneg (φ : Triple → ℝ) (k : Space × Space) : 0 ≤ diagonal φ k := by
  rw [diagonal_eq]
  --> ⊢ 0 ≤ 2⁻¹ * ((∫ (p : Space), φ (p, k.1, k.2) ^ 2) + ∫ (p : Space), φ (p, k.2, k.1) ^ 2)
  positivity

theorem gramKernel_swap (φ : Triple → ℝ) (r s r' s' : Space) :
    gramKernel φ s r s' r' = gramKernel φ r s r' s' := by
  rw [gramKernel, add_comm, gramKernel]

theorem overlap_comm (φ : Triple → ℝ) (r s r' s' : Space) :
    overlap φ r' s' r s = overlap φ r s r' s' := by simp only [overlap, mul_comm]

theorem gramKernel_comm (φ : Triple → ℝ) (r s r' s' : Space) :
    gramKernel φ r' s' r s = gramKernel φ r s r' s' := by
  rw [gramKernel, overlap_comm, overlap_comm φ s, gramKernel]

theorem overlap_neg (even : φ.Even) (r s r' s' : Space) :
    overlap φ (-r) (-s) (-r') (-s') = overlap φ r s r' s' :=
  (integral_neg_eq_self ..).symm.trans <| congrArg _ <|
    funext fun p => congrArg₂ _ (even (p, r, s)) (even (p, r', s'))

theorem gramKernel_neg (even : φ.Even) (r s r' s' : Space) :
    gramKernel φ (-r) (-s) (-r') (-s') = gramKernel φ r s r' s' := by
  simp only [gramKernel, overlap_neg even]

/-- The inequality of Cauchy and Schwarz, for two terms. -/
theorem add_le_sqrt_mul_sqrt {a x y a' x' y' : ℝ} (h : a ≤ √x * √y) (h' : a' ≤ √x' * √y')
    (pos : 0 ≤ x ∧ 0 ≤ y ∧ 0 ≤ x' ∧ 0 ≤ y') : a + a' ≤ √(x + x') * √(y + y') :=
  (add_le_add h h').trans <| by
    --> ⊢ √x * √y + √x' * √y' ≤ √(x + x') * √(y + y')
    simpa using sum_sqrt_mul_sqrt_le .univ (f := ![x, x']) (g := ![y, y']) (by simp [pos])
      (by simp [pos])

theorem mul_le_sqrt_mul_sqrt {a x y c : ℝ} (h : a ≤ √x * √y) (hc : 0 ≤ c := by positivity) :
    c * a ≤ √(c * x) * √(c * y) := by
  grw [sqrt_mul hc, sqrt_mul hc, mul_mul_mul_comm, mul_self_sqrt hc, h]

section Decays

variable (h : Decays φ)
include h

theorem decays_mirror : Decays (mirror φ) := h.comp _

theorem decays_column (r s : Space) : Decays fun p => φ (p, r, s) := h.swap.slice (r, s)

theorem decays_transfer (Q : Space) : Decays fun k : Space × Space => φ (k.1, k.2, Q - k.2) :=
  (h.comp fun k : Triple => (k.2.1, k.2.2, k.1 - k.2.2)).slice Q

theorem decays_act (hf : Decays f) (Q : Space) : Decays (act φ Q f) :=
  (((hf.isMultiplier.comp Prod.snd).mul (decays_transfer h Q)).congr fun _ => mul_comm ..).integral

theorem decays_gramKernel :
    Decays fun k : (Space × Space) × Space × Space => gramKernel φ k.1.1 k.1.2 k.2.1 k.2.2 :=
  have half {φ : Triple → ℝ} (h : Decays φ) := ((h.mul_prod h).comp
    fun k : ((Space × Space) × Space × Space) × Space => ((k.2, k.1.1), k.2, k.1.2)).integral
  ((half h).add (half (decays_mirror h))).const_mul _

theorem decays_diagonal : Decays (diagonal φ) := (decays_gramKernel h).comp fun k => (k, k)

/-- The trace of the Gram kernel is the squared norm of the amplitude. -/
theorem hasIntegral_diagonal : HasIntegral (diagonal φ) (∫ k, φ k ^ 2) := by
  have one : HasIntegral (fun k => ∫ p, φ (p, k) ^ 2) (∫ k, φ k ^ 2) :=
    ⟨h.sq.swap.integral.integrable, (integral_prod_symm _ h.sq.hasIntegral.integrable).symm⟩
  exact ((one.add ⟨one.integrable.swap, (integral_prod_swap _).trans one.eq⟩).const_mul 2⁻¹).congr
    (fun _ => diagonal_eq ..) (by ring)

/-- A Gram kernel is bounded by its diagonal, by the Cauchy-Schwarz inequality. -/
theorem abs_gramKernel_le (r s r' s' : Space) :
    |gramKernel φ r s r' s'| ≤ √(diagonal φ (r, s)) * √(diagonal φ (r', s')) := by
  have half {r s r' s'} := (decays_column h r s).abs_integral_le (decays_column h r' s')
  --> half : ∀ {r s r' s' : Space}, |∫ (x : Space), φ (x, r, s) * φ (x, r', s')| ≤ (l2Norm fun p => φ (p, r, s)) * l2Norm fun p => φ (p, r', s')
  grw [diagonal_eq, diagonal_eq, gramKernel, abs_mul, abs_add_le, abs_inv, abs_two]
  --> ⊢ 2⁻¹ * (|overlap φ r s r' s'| + |overlap φ s r s' r'|) ≤ √(2⁻¹ * ((∫ (p : Space), φ (p, r, s) ^ 2) + ∫ (p : Space), φ (p, s, r) ^ 2)) * √(2⁻¹ * ((∫ (p : Space), φ (p, r', s') ^ 2) + ∫ (p : Space), φ (p, s', r') ^ 2))
  exact mul_le_sqrt_mul_sqrt (add_le_sqrt_mul_sqrt half half (by and_intros <;> positivity))

/-- `⟪f, φᵀ u⟫ = ⟪u, φ f⟫` at the transfer `Q`. -/
theorem hasIntegral_adjoint (hu : Decays u) (hf : Decays f) (Q : Space) :
    HasIntegral (fun r => f r * ∫ p, φ (p, r, Q - r) * u p) (∫ p, u p * act φ Q f p) := by
  refine ((hu.mul_prod hf).mul (decays_transfer h Q)).hasIntegral_swap.congr (fun _ => ?_) ?_ <;>
    simp only [act, ← integral_const_mul] <;> ac_rfl

end Decays

/-! ### Gaps -/

/-- A gap `δ` is the weight that T2 gets at each momentum. It is at least 1, because we scale the
first kernel of the chain to have a norm of at most 1 at every transfer. -/
structure IsGap (δ : Space → ℝ) : Prop extends IsMultiplier δ where
  one_le k : 1 ≤ δ k
  even k : δ (-k) = δ k

/-- When the momenta `o` and `p` share a term, `o` takes the fraction `δ o / (δ o + δ p)`. This is
twice that fraction, over `√(δ o)`. -/
def share (δ : Space → ℝ) (o p : Space) : ℝ := 2 * √(δ o) / (δ o + δ p)

namespace IsGap

variable (h : IsGap δ) (o p : Space)
include h

theorem pos : 0 < δ o := one_pos.trans_le (h.one_le o)

theorem share_nonneg : 0 ≤ share δ o p :=
  div_nonneg (by positivity) (add_pos (h.pos o) (h.pos p)).le

/-- The two shares make a whole. -/
theorem sqrt_mul_share : √(δ p) * share δ p o = 2 - √(δ o) * share δ o p := by
  have := h.pos o
  --> this : 0 < δ o
  have := h.pos p
  --> this : 0 < δ p
  simp only [share, ← mul_div_assoc, mul_left_comm _ (2 : ℝ), mul_self_sqrt (h.pos _).le]
  --> ⊢ 2 * δ p / (δ p + δ o) = 2 - 2 * δ o / (δ o + δ p)
  field

theorem share_sq : share δ o p ^ 2 = 4 * δ o / (δ o + δ p) ^ 2 := by
  norm_num [share, div_pow, mul_pow, (h.pos o).le]

/-- A share is small if either of the two gaps is large. -/
theorem share_sq_le : share δ o p ^ 2 ≤ 1 / δ p ∧ share δ o p ^ 2 ≤ 4 / δ o := by
  have := h.pos o
  --> this : 0 < δ o
  have := h.pos p
  --> this : 0 < δ p
  constructor <;> rw [h.share_sq] <;> field_simp <;> nlinarith [sq_nonneg (δ o - δ p)]

theorem isMultiplier_share : IsMultiplier fun k : Space × Space => share δ k.1 k.2 :=
  have := h.measurable
  ⟨by unfold share; fun_prop, 1, fun _ => (sq_le_one_iff_abs_le_one _).1 <|
    (h.share_sq_le ..).1.trans ((div_le_one (h.pos _)).2 (h.one_le _))⟩

theorem isMultiplier_div (hE : IsMultiplier E) : IsMultiplier fun k => E k / δ k :=
  ⟨hE.measurable.div h.measurable,
    hE.bounded.imp fun _ le k => by grw [abs_div, abs_of_pos (h.pos k), ← h.one_le, div_one, le]⟩

end IsGap

/-! ### A piece in its own channel -/

/-- The share of the Gram kernel that goes to the momentum `p + r + s`, as a new amplitude. -/
def piece (δ : Space → ℝ) (φ : Triple → ℝ) (k : Triple) : ℝ :=
  share δ (k.1 + (k.2.1 + k.2.2)) k.1 * gramKernel φ (k.1 + (k.2.1 + k.2.2)) (-k.1) k.2.1 k.2.2

theorem IsGap.decays_piece (hδ : IsGap δ) (h : Decays φ) : Decays (piece δ φ) :=
  (hδ.isMultiplier_share.comp fun k : Triple => (k.1 + (k.2.1 + k.2.2), k.1)).mul
    ((decays_gramKernel h).comp fun k : Triple => ((k.1 + (k.2.1 + k.2.2), -k.1), k.2.1, k.2.2))

/-- At every transfer, the Gram kernel of `φ` is at most `(E r + E s) / 2`, as an operator. -/
structure GramLE (φ : Triple → ℝ) (E : Space → ℝ) : Prop where
  decays : Decays φ
  le Q {f} : Decays f →
    (∫ p, act φ Q f p ^ 2) + ∫ p, act (mirror φ) Q f p ^ 2 ≤ ∫ r, (E r + E (Q - r)) * f r ^ 2

/-- The squared norm of `f` with the weight `2 - E / δ`, which is at least 1 if `E ≤ δ`. The excess
will pay for the cross terms with the other channels. -/
def padded (E δ : Space → ℝ) (Q : Space) (f : Space → ℝ) : ℝ :=
  ∫ p, (2 - E (p + Q) / δ (p + Q)) * f p ^ 2

variable (hE : IsGap E) (hδ : IsGap δ)
include hE hδ

theorem hasIntegral_padded (hf : Decays f) (Q : Space) :
    HasIntegral (fun p => (2 - E (p + Q) / δ (p + Q)) * f p ^ 2) (padded E δ Q f) :=
  ((((hδ.isMultiplier_div hE.1).map (2 - ·)).comp (· + Q)).mul hf.sq).hasIntegral

namespace GramLE

variable (h : GramLE φ E)
include h

/-- Let `k` be the mean of `φᵀ u` and of the mirror image of `φᵀ v`. Then its two shares, `x` and
`y`, are together no longer than `u` and `v`, even with the padding. -/
theorem padded_le {k x y : Space → ℝ} (Q : Space) (hu : Decays u) (hv : Decays v) (hx : Decays x)
    (hy : Decays y)
    (eq : ∀ r, k r = 2⁻¹ * ((∫ p, φ (p, r, Q - r) * u p) + ∫ p, φ (p, Q - r, r) * v p))
    (shares : ∀ r, x (r - Q) = share δ r (r - Q) * k r ∧ y (-r) = share δ (Q - r) (-r) * k r) :
    padded E δ Q x + padded E δ Q y ≤ (∫ p, u p ^ 2) + ∫ p, v p ^ 2 := by
  have h' := decays_mirror h.decays
  -- Divide `k` by the mean gap. The bound on the Gram kernel then applies to the quotient `f`.
  --> h' : Decays (mirror φ)
  obtain ⟨f, hf, rfl⟩ : ∃ f, Decays f ∧ k = fun r => (E r + E (Q - r)) / 2 * f r := by
    have half {φ u} (h : Decays φ) (hu : Decays u) :=
      (((hu.isMultiplier.comp Prod.fst).mul (decays_transfer h Q)).congr
        fun _ => mul_comm ..).swap.integral
    --> half : ∀ {φ : Triple → ℝ} {u : Space → ℝ}, Decays φ → Decays u → Decays fun x => ∫ (p : Space), φ (((x, p).2, (x, p).1).1, ((x, p).2, (x, p).1).2, Q - ((x, p).2, (x, p).1).2) * u ((x, p).2, (x, p).1).1
    have pos (r) := add_pos (hE.pos r) (hE.pos (Q - r))
    --> pos : ∀ (r : Space), 0 < E r + E (Q - r)
    have := hE.measurable
    --> this : Measurable E
    exact ⟨_, ((half h.decays hu).add (half h' hv)).bdd_mul (g := fun r => (E r + E (Q - r))⁻¹)
        fun r => (abs_of_pos (inv_pos.2 (pos r))).trans_le <|
          inv_anti₀ (by simp) (add_le_add (hE.one_le _) (hE.one_le _)),
      funext fun r => by rw [eq]; /-> r : Space  ⊢ 2⁻¹ * ((∫ (p : Space), φ (p, r, Q - r) * u p) + ∫ (p : Space), φ (p, Q - r, r) * v p) = (E r + E (Q - r)) / 2 * ((E r + E (Q - r))⁻¹ * ((∫ (p : Space), φ (((r, p).2, (r, p).1).1, ((r, p).2, (r, p).1).2, Q - ((r, p).2, (r, p).1).2) * u ((r, p).2, (r, p).1).1) + ∫ (p : Space), mirror φ (((r, p).2, (r, p).1).1, ((r, p).2, (r, p).1).2, Q - ((r, p).2, (r, p).1).2) * v ((r, p).2, (r, p).1).1)) -/ field [(pos r).ne']⟩
  have form : HasIntegral (fun r => (E r + E (Q - r)) * f r ^ 2) _ :=
    ((hasIntegral_adjoint h.decays hu hf Q).add (hasIntegral_adjoint h' hv hf Q)).congr
      (fun r => by linear_combination 2 * f r * eq r) rfl
  --> form : HasIntegral (fun r => (E r + E (Q - r)) * f r ^ 2) ((∫ (p : Space), u p * act φ Q f p) + ∫ (p : Space), v p * act (mirror φ) Q f p)
  have young {u w : Space → ℝ} (hu : Decays u) (hw : Decays w) :=
    ((hu.mul hw).hasIntegral.const_mul 2).le (hu.sq.hasIntegral.add hw.sq.hasIntegral)
      fun p => by linarith [sq_nonneg (u p - w p)]
  -- At each momentum, both padded shares together are at most the weighted square of `f`.
  --> young : ∀ {u w : Space → ℝ}, Decays u → Decays w → 2 * ∫ (x : Space), u x * w x ≤ (∫ (x : Space), u x ^ 2) + ∫ (x : Space), w x ^ 2
  refine ((((hasIntegral_padded hE hδ hx Q).comp_add (-Q)).add
    (hasIntegral_padded hE hδ hy Q).comp_neg).le form fun r => ?_).trans (by
      --> ⊢ (∫ (p : Space), u p * act φ Q f p) + ∫ (p : Space), v p * act (mirror φ) Q f p ≤ …
      linarith [form.eq, h.le Q hf, young hu (decays_act h.decays hf Q),
        young hv (decays_act h' hf Q)])
  --> r : Space
  --> ⊢ (2 - E (r + -Q + Q) / δ (r + -Q + Q)) * x (r + -Q) ^ 2 + (2 - E (-r + Q) / δ (-r + Q)) * y (-r) ^ 2 ≤ (E r + E (Q - r)) * f r ^ 2
  simp only [← sub_eq_add_neg, sub_add_cancel, neg_add_eq_sub, shares, mul_pow, hδ.share_sq]
  --> ⊢ (2 - E r / δ r) * (4 * δ r / (δ r + δ (r - Q)) ^ 2 * (((E r + E (Q - r)) / 2) ^ 2 * f r ^ 2)) + (2 - E (Q - r) / δ (Q - r)) * (4 * δ (Q - r) / (δ (Q - r) + δ (-r)) ^ 2 * (((E r + E (Q - r)) / 2) ^ 2 * f r ^ 2)) ≤ (E r + E (Q - r)) * f r ^ 2
  rw [← neg_sub Q r, hδ.even, hδ.even, add_comm (δ (Q - r))]
  --> ⊢ (2 - E r / δ r) * (4 * δ r / (δ r + δ (Q - r)) ^ 2 * …) + (2 - E (Q - r) / δ (Q - r)) * (4 * δ (Q - r) / (δ r + δ (Q - r)) ^ 2 * …) ≤ (E r + E (Q - r)) * f r ^ 2
  have := hδ.pos r
  --> this : 0 < δ r
  have := hδ.pos (Q - r)
  --> this : 0 < δ (Q - r)
  have := add_pos (hE.pos r) (hE.pos (Q - r))
  --> this : 0 < E r + E (Q - r)
  field_simp
  --> ⊢ 4 * (E r + E (Q - r)) * f r ^ 2 * (2 * δ r - E r + (2 * δ (Q - r) - E (Q - r))) ≤ 2 ^ 2 * (δ r + δ (Q - r)) ^ 2 * f r ^ 2
  linarith [sq_nonneg (f r * (δ r + δ (Q - r) - E r - E (Q - r)))]

/-- The piece obeys the same bound `E` as `φ`, even if we measure its output in the padded norm. -/
theorem act_piece_le (hf : Decays f) (Q : Space) :
    padded E δ Q (act (piece δ φ) Q f) + padded E δ Q (act (mirror (piece δ φ)) Q f) ≤
      ∫ r, (E r + E (Q - r)) * f r ^ 2 := by
  have h' := decays_mirror h.decays
  --> h' : Decays (mirror φ)
  have new := hδ.decays_piece h.decays
  --> new : Decays (piece δ φ)
  refine (h.padded_le hE hδ (k := fun a => ∫ r, gramKernel φ a (Q - a) r (Q - r) * f r) Q
    (decays_act h.decays hf Q) (decays_act h' hf Q) (decays_act new hf Q)
    (decays_act (decays_mirror new) hf Q) (fun a => ?_) fun a => ?_).trans (h.le Q hf)
  --> a : Space
  --> ⊢ ∫ (r : Space), gramKernel φ a (Q - a) r (Q - r) * f r = 2⁻¹ * ((∫ (p : Space), φ (p, a, Q - a) * act φ Q f p) + ∫ (p : Space), φ (p, Q - a, a) * act (mirror φ) Q f p)
  · refine ((((hasIntegral_adjoint h.decays (decays_column h.decays ..) hf Q).add
      (hasIntegral_adjoint h' (decays_column h.decays ..) hf Q)).const_mul _).congr
      (fun r => ?_) rfl).eq
    --> r : Space
    --> ⊢ … = 2⁻¹ * ((f r * ∫ (p : Space), φ (p, r, Q - r) * φ (p, a, Q - a)) + f r * ∫ (p : Space), mirror φ (p, r, Q - r) * φ (p, Q - a, a))
    rw [gramKernel, overlap_comm, overlap_comm φ (Q - r), overlap, overlap]
    --> ⊢ 2⁻¹ * ((∫ (p : Space), φ (p, r, Q - r) * φ (p, a, Q - a)) + ∫ (p : Space), φ (p, Q - r, r) * φ (p, Q - a, a)) * f r = …
    ring
  --> a : Space
  --> ⊢ act (piece δ φ) Q f (a - Q) = share δ a (a - Q) * ∫ (r : Space), gramKernel φ a (Q - a) r (Q - r) * f r ∧ act (mirror (piece δ φ)) Q f (-a) = share δ (Q - a) (-a) * ∫ (r : Space), gramKernel φ a (Q - a) r (Q - r) * f r
  · simp [act, piece, mul_assoc, integral_const_mul, neg_add_eq_sub, gramKernel_swap φ a]

/-- A gap of at least `E` keeps the diagonal from growing. -/
theorem diagonal_piece_le (le : E ≤ δ) (k : Space × Space) :
    diagonal (piece δ φ) k ≤ diagonal φ k := by
  obtain ⟨r, s⟩ := k
  --> r s : Space  ⊢ diagonal (piece δ φ) (r, s) ≤ diagonal φ (r, s)
  have new := decays_column (hδ.decays_piece h.decays)
  --> new : ∀ (r s : Space), Decays fun p => piece δ φ (p, r, s)
  have drop (a b) :=
    (new a b).sq.hasIntegral.le (hasIntegral_padded hE hδ (new a b) (r + s)) fun p =>
      le_mul_of_one_le_left (sq_nonneg _) (by grw [(div_le_one (hδ.pos _)).2 (le _)]; /-> a b p : Space  ⊢ 1 ≤ 2 - 1 -/ norm_num)
  --> drop : ∀ (a b : Space), ∫ (x : Space), piece δ φ (x, a, b) ^ 2 ≤ padded E δ (r + s) fun p => piece δ φ (p, a, b)
  grw [diagonal_eq, diagonal_eq, drop, drop,
    h.padded_le hE hδ (k := fun a => gramKernel φ a (r + s - a) r s) _ (decays_column h.decays r s)
      (decays_column h.decays s r) (new r s) (new s r) (fun _ => rfl) fun a => by
        --> a : Space
        --> ⊢ piece δ φ (a - (r + s), r, s) = share δ a (a - (r + s)) * gramKernel φ a (r + s - a) r s ∧ piece δ φ (-a, s, r) = share δ (r + s - a) (-a) * gramKernel φ a (r + s - a) r s
        simp [piece, add_comm s, neg_add_eq_sub, gramKernel_swap φ a]]

end GramLE

end Jellium.Chain

end

end Jellium.Lower.Chain.Gram

section Jellium.Lower.Chain.Crossed

/-!
# A Gram kernel, seen from another channel

The norm of a kernel as an operator says little once we pair its momenta differently. What survives
is the pointwise bound by its diagonal `g`, which we call its *load*. That gives an `envelope` for
its piece.

This is enough if we raise the gap wherever the load is concentrated: from the old bound `E` to
`δ k ≥ E k + 4 ∫ s, g (k, s)` (`Affords`). Then Schur's test makes the envelope small as an
operator, and the envelopes of two channels are nearly orthogonal.

## Main statements

`IsNear` describes an amplitude that consists of its own channel's piece and of two crossed terms.

* `IsNear.gramLE`: its Gram kernel is at most `2 δ - E`.
* `IsNear.diagonal_le`: its diagonal obeys the old uniform bound, times `35 / 6`.
-/

open MeasureTheory Real
open scoped Shortcuts

noncomputable section

namespace Jellium.Chain

variable {φ ψ A : Triple → ℝ} {E δ f : Space → ℝ} {g g₁ g₂ : Space × Space → ℝ} {L M : ℝ}

/-- A bound on the pieces of Gram kernels with the diagonal `g`, if `o = p + r + s`. -/
def envelope (δ : Space → ℝ) (g : Space × Space → ℝ) (o p r s : Space) : ℝ :=
  share δ o p * (√(g (o, -p)) * √(g (r, s)))

/-- `M` for two momenta up to `L`, and `0` beyond. -/
def plateau (L M : ℝ) (k : Space × Space) : ℝ := if ‖k.1‖ ≤ L ∧ ‖k.2‖ ≤ L then M else 0

theorem plateau_swap (r s : Space) : plateau L M (s, r) = plateau L M (r, s) := by
  simp only [plateau, and_comm]

theorem plateau_mul (c : ℝ) (k : Space × Space) : plateau L (c * M) k = c * plateau L M k := by
  simp [plateau]

/-- The properties of a Gram kernel's diagonal that we use. -/
structure IsLoad (g : Space × Space → ℝ) : Prop where
  decays : Decays g
  nonneg k : 0 ≤ g k
  symm r s : g (r, s) = g (s, r)
  even r s : g (-r, -s) = g (r, s)

/-- The load on the momentum `r`, integrated over its partner. -/
def marginal (g : Space × Space → ℝ) (r : Space) : ℝ := ∫ s, g (r, s)

namespace IsLoad

variable (h : IsLoad g)
include h

theorem marginal_nonneg (r : Space) : 0 ≤ marginal g r := integral_nonneg fun _ => h.nonneg _

theorem row (r : Space) : HasIntegral (fun s => g (r, s)) (marginal g r) :=
  (h.decays.slice r).hasIntegral

theorem column (r Q : Space) : HasIntegral (fun p => g (p + Q, -r)) (marginal g r) :=
  ((h.row r).comp_neg.comp_add Q).congr (fun _ => by rw [h.symm, ← h.even, neg_neg]) rfl

theorem hasIntegral_marginal : HasIntegral (marginal g) (∫ k, g k) :=
  ⟨h.decays.integral.integrable, h.decays.integral_prod.symm⟩

theorem sq_sqrt (k : Space × Space) : √(g k) ^ 2 = g k := Real.sq_sqrt (h.nonneg k)

theorem envelope_swap (o p r s : Space) : envelope δ g o p r s = envelope δ g o p s r := by
  rw [envelope, h.symm r, envelope]

end IsLoad

/-! ### Envelopes are small if the gap is large -/

/-- The gap `δ` exceeds `E` by at least four times the marginal of the load `g`. -/
structure Affords (E δ : Space → ℝ) (g : Space × Space → ℝ) : Prop extends IsLoad g where
  base : IsGap E
  gap : IsGap δ
  le k : marginal g k ≤ (δ k - E k) / 4

namespace Affords

variable (h : Affords E δ g)
include h

theorem base_le : E ≤ δ := fun k => by linarith [h.le k, h.marginal_nonneg k]

theorem marginal_div_le (k : Space) : 1 / δ k * marginal g k ≤ 1 / 4 := by
  rw [one_div_mul_eq_div, div_le_iff₀ (h.gap.pos k)]
  --> ⊢ marginal g k ≤ 1 / 4 * δ k
  linarith [h.le k, h.base.pos k]

/-- **Schur's test.** Let `b` be the image of `|f|` under a crossed envelope, at the transfer `Q`.
Then `b² ≤ (1 - E / δ) I`, where the integral of `I` is that of `f²` times the marginal. -/
theorem schur (hf : Decays f) (Q : Space) :
    ∃ b I : Space → ℝ, HasIntegral I (∫ r, marginal g (Q - r) * f r ^ 2) ∧
      ∀ p, HasIntegral (fun r => envelope δ g (p + Q) r (Q - r) p * |f r|) (b p) ∧ 0 ≤ I p ∧
        |b p| ≤ √(1 - E (p + Q) / δ (p + Q)) * √(I p) := by
  -- Split the integrand into a factor with the share and a factor with `f`.
  have both : Decays fun k : Space × Space => g (Q - k.1, k.2) * f k.1 ^ 2 :=
    ((h.decays.mul_prod hf.sq).comp fun k : Triple => ((k.1 - k.2.1, k.2.2), k.2.1)).slice Q
  have left (o) := (h.gap.isMultiplier_share.comp (o, ·)).mul
    (((h.decays.slice o).dilate (-1)).sqrt)
  --> left : ∀ (o : Space), Decays fun x => share δ (o, x).1 (o, x).2 * √(g (o, -1 • x))
  simp only [neg_one_smul] at left
  --> left : ∀ (o : Space), Decays fun x => share δ o x * √(g (o, -x))
  have right (p) := both.swap.slice p
  --> right : ∀ (p : Space), Decays fun y => g (Q - ((p, y).2, (p, y).1).1, ((p, y).2, (p, y).1).2) * f ((p, y).2, (p, y).1).1 ^ 2
  refine ⟨_, _,
    both.hasIntegral_swap.congr (fun _ => rfl) (by simp only [integral_mul_const, marginal]),
    fun p => ⟨((left (p + Q)).mul (right p).sqrt).hasIntegral.congr (fun r => ?_) rfl,
      integral_nonneg fun _ => mul_nonneg (h.nonneg _) (sq_nonneg _), ?_⟩⟩
  --> p r : Space
  --> ⊢ … = share δ (p + Q) r * √(g (p + Q, -r)) * √(g (Q - ((p, r).2, (p, r).1).1, ((p, r).2, (p, r).1).2) * f ((p, r).2, (p, r).1).1 ^ 2)
  · simp only [envelope, sqrt_mul (h.nonneg _), sqrt_sq_eq_abs, mul_assoc]
  -- Apply Cauchy-Schwarz. The first factor gives four times a marginal, over the gap.
  --> p : Space
  --> ⊢ |∫ (x : Space), share δ (p + Q) x * √(g (p + Q, -x)) * √(g (Q - ((p, x).2, (p, x).1).1, ((p, x).2, (p, x).1).2) * f ((p, x).2, (p, x).1).1 ^ 2)| ≤ √(1 - E (p + Q) / δ (p + Q)) * √(∫ (p_1 : Space), g (Q - (p_1, p).1, (p_1, p).2) * f (p_1, p).1 ^ 2 ∂volume)
  have := h.gap.pos (p + Q)
  --> this : 0 < δ (p + Q)
  grw [(left _).abs_integral_le (right p).sqrt, l2Norm, l2Norm,
    (left _).sq.hasIntegral.le ((h.row (p + Q)).comp_neg.const_mul (4 / δ (p + Q))) fun r => ?_,
    h.le]
  --> ⊢ √(4 / δ (p + Q) * ((δ (p + Q) - E (p + Q)) / 4)) * √(∫ (x : Space), … ^ 2) ≤ …
  · simp only [Real.sq_sqrt (mul_nonneg (h.nonneg _) (sq_nonneg _))]
    --> ⊢ … * √(∫ (x : Space), g (Q - x, p) * f x ^ 2) ≤ √(1 - E (p + Q) / δ (p + Q)) * √(∫ (p_1 : Space), g (Q - p_1, p) * f p_1 ^ 2 ∂volume)
    exact le_of_eq (by field_simp)
  --> r : Space  ⊢ (share δ (p + Q) r * √(g (p + Q, -r))) ^ 2 ≤ 4 / δ (p + Q) * g (p + Q, -r)
  · rw [mul_pow, h.sq_sqrt]
    --> ⊢ share δ (p + Q) r ^ 2 * g (p + Q, -r) ≤ 4 / δ (p + Q) * g (p + Q, -r)
    exact mul_le_mul_of_nonneg_right (h.gap.share_sq_le ..).2 (h.nonneg _)

/-- If the diagonal is bounded and has a bounded support, then so has the envelope in its last two
momenta. What remains is the diagonal divided by the gap, whose integral is small. -/
theorem envelope_sq_le (le : g ≤ plateau L M) (o r s p : Space) :
    envelope δ g o r s p ^ 2 ≤ plateau L M (r, s) * (1 / δ r * g (o, -r)) := by
  have pos := h.nonneg
  --> pos : ∀ (k : Space × Space), 0 ≤ g k
  have := h.gap.pos r
  --> this : 0 < δ r
  have both : g (o, -r) * g (s, p) ≤ plateau L M (r, s) * g (o, -r) := by
    have := And.intro (le (o, -r)) (And.intro (le (s, p)) ((pos (r, s)).trans (le _)))
    --> this : g (o, -r) ≤ plateau L M (o, -r) ∧ g (s, p) ≤ plateau L M (s, p) ∧ 0 ≤ plateau L M (r, s)
    simp only [plateau, norm_neg] at this ⊢
    --> this : (g (o, -r) ≤ if ‖o‖ ≤ L ∧ ‖r‖ ≤ L then M else 0) ∧ (g (s, p) ≤ if ‖s‖ ≤ L ∧ ‖p‖ ≤ L then M else 0) ∧ 0 ≤ if ‖r‖ ≤ L ∧ ‖s‖ ≤ L then M else 0
    --> ⊢ g (o, -r) * g (s, p) ≤ (if ‖r‖ ≤ L ∧ ‖s‖ ≤ L then M else 0) * g (o, -r)
    split_ifs at this ⊢ <;> first | tauto | nlinarith [pos (o, -r), pos (s, p)]
  grw [envelope, mul_pow, (h.gap.share_sq_le ..).1, mul_pow, h.sq_sqrt, h.sq_sqrt, both,
    mul_left_comm]

/-- The envelopes of two channels are nearly orthogonal. Their product lies below a function `F`
whose integral is at most a quarter of the total load. -/
theorem exists_envelope_mul_le (h₂ : Affords E δ g₂) :
    ∃ F : Triple → ℝ, ∃ c ≤ (∫ k, g k) / 4, HasIntegral F c ∧
      ∀ x y z o, z + (x + y) = o → envelope δ g o x y z * envelope δ g₂ o y x z ≤ F (x, y, z) := by
  have inv := h.gap.isMultiplier_div (.const 1)
  -- `F` has two terms. In each, two loads share one momentum, so its integral involves only their
  -- marginals.
  --> inv : IsMultiplier fun k => 1 / δ k
  have half {a b} (ha : IsLoad a) (hb : IsLoad b) :
      HasIntegral (fun k : Triple => 1 / δ k.1 * (a (k.1, k.2.2) * b (k.2.2 + (k.1 + k.2.1), -k.1)))
        (∫ x, 1 / δ x * (marginal a x * marginal b x)) := by
    have total := ((inv.comp Prod.fst).mul ((ha.decays.mul_prod hb.decays).comp fun k : Triple =>
      ((k.1, k.2.1), k.2.2 + (k.1 + k.2.1), -k.1))).iterated
    refine (HasIntegral.comp ⟨total.integrable, total.eq⟩ fun k => (k.1, k.2.2, k.2.1)).congr
      (fun _ => by dsimp only; ac_rfl) ?_
    --> ⊢ ∫ (x : Space), … = ∫ (a_1 : Space) (b_1 : Space) (c : Space), 1 / δ (a_1, b_1, c).1 * (a (((a_1, b_1, c).1, (a_1, b_1, c).2.1), (a_1, b_1, c).2.2 + ((a_1, b_1, c).1 + (a_1, b_1, c).2.1), -(a_1, b_1, c).1).1 * b (((a_1, b_1, c).1, (a_1, b_1, c).2.1), (a_1, b_1, c).2.2 + ((a_1, b_1, c).1 + (a_1, b_1, c).2.1), -(a_1, b_1, c).1).2)
    simp only [integral_const_mul, (hb.column ..).eq, integral_mul_const, marginal]
  refine ⟨_, _, ?_,
    ((half h₂.1 h.1).add ((half h.1 h₂.1).comp fun k => (k.2.1, k.1, k.2.2))).const_mul 2⁻¹,
    fun x y z o eq => ?_⟩
  --> ⊢ 2⁻¹ * ((∫ (x : Space), 1 / δ x * (marginal g₂ x * marginal g x)) + ∫ (x : Space), 1 / δ x * (marginal g x * marginal g₂ x)) ≤ (∫ (k : Space × Space), g k) / 4
  · have := (inv.mul (h₂.decays.integral.mul h.decays.integral)).hasIntegral.le
      (h.hasIntegral_marginal.const_mul (1 / 4)) fun x => (mul_assoc ..).ge.trans
        (mul_le_mul_of_nonneg_right (h₂.marginal_div_le x) (h.marginal_nonneg x))
    --> this : ∫ (x : Space), 1 / δ x * ((∫ (p : Space), g₂ (x, p)) * ∫ (p : Space), g (x, p)) ≤ 1 / 4 * ∫ (k : Space × Space), g k
    simp only [mul_comm (marginal g _)]
    --> ⊢ 2⁻¹ * (… + ∫ (x : Space), 1 / δ x * (marginal g₂ x * marginal g x)) ≤ (∫ (k : Space × Space), g k) / 4
    unfold marginal
    --> ⊢ 2⁻¹ * ((∫ (x : Space), 1 / δ x * ((∫ (s : Space), g₂ (x, s)) * ∫ (s : Space), g (x, s))) + ∫ (x : Space), 1 / δ x * ((∫ (s : Space), g₂ (x, s)) * ∫ (s : Space), g (x, s))) ≤ (∫ (k : Space × Space), g k) / 4
    linarith
  -- Regroup the four square roots, and use `2 a b ≤ a² + b²`.
  --> x y z o : Space;  eq : z + (x + y) = o  ⊢ (long)
  have key := two_mul_le_add_sq (share δ o x * (√(g₂ (x, z)) * √(g (o, -x))))
    (share δ o y * (√(g (y, z)) * √(g₂ (o, -y))))
  --> key : 2 * (share δ o x * (√(g₂ (x, z)) * √(g (o, -x)))) * (share δ o y * (√(g (y, z)) * √(g₂ (o, -y)))) ≤ (share δ o x * (√(g₂ (x, z)) * √(g (o, -x)))) ^ 2 + (share δ o y * (√(g (y, z)) * √(g₂ (o, -y)))) ^ 2
  --> ⊢ (long)
  grw [mul_pow, (h.gap.share_sq_le ..).1, mul_pow (share ..), (h.gap.share_sq_le ..).1] at key
  --> key : … ≤ 1 / δ x * (√(g₂ (x, z)) * √(g (o, -x))) ^ 2 + 1 / δ y * (√(g (y, z)) * √(g₂ (o, -y))) ^ 2
  --> ⊢ (long)
  simp only [envelope, add_comm y, eq, mul_pow, h.sq_sqrt, h₂.sq_sqrt] at key ⊢
  --> key : … ≤ 1 / δ x * (g₂ (x, z) * g (o, -x)) + 1 / δ y * (g (y, z) * g₂ (o, -y))
  --> ⊢ share δ o x * (√(g (o, -x)) * √(g (y, z))) * (share δ o y * (√(g₂ (o, -y)) * √(g₂ (x, z)))) ≤ 2⁻¹ * (1 / δ x * (g₂ (x, z) * g (o, -x)) + 1 / δ y * (g (y, z) * g₂ (o, -y)))
  linarith

end Affords

/-! ### A piece together with crossed terms -/

/-- The amplitude `ψ` is `c A` with `|c| ≤ 1`, up to the envelopes of the loads `g₁` and `g₂` from
the other two channels. -/
structure IsNear (E δ : Space → ℝ) (g₁ g₂ : Space × Space → ℝ) (ψ A : Triple → ℝ) : Prop where
  decays : Decays ψ ∧ Decays A
  first : Affords E δ g₁
  second : Affords E δ g₂
  le : ∃ c, |c| ≤ 1 ∧
    ∀ p r s, |ψ (p, r, s) - c * A (p, r, s)| ≤
      envelope δ g₁ (p + (r + s)) r s p + envelope δ g₂ (p + (r + s)) s r p

theorem sq_le_of_abs_sub_le {x c a b : ℝ} (hc : |c| ≤ 1) (h : |x - c * a| ≤ b) :
    x ^ 2 ≤ (|a| + b) ^ 2 := by
  grw [← sq_abs x, ← add_sub_cancel (c * a) x, abs_add_le, abs_mul, hc, h, one_mul]

namespace IsNear

protected theorem mirror (h : IsNear E δ g₁ g₂ ψ A) : IsNear E δ g₂ g₁ (mirror ψ) (mirror A) :=
  ⟨h.decays.imp decays_mirror decays_mirror, h.second, h.first,
    h.le.imp fun _ => .imp_right fun le p r s => (le p s r).trans_eq (by rw [add_comm, add_comm s])⟩

/-- Schur's test bounds the difference of the two kernels, and the padding pays for the cross
term. -/
theorem act_le (h : IsNear E δ g₁ g₂ ψ A) (hf : Decays f) (Q : Space) :
    ∫ p, act ψ Q f p ^ 2 ≤ padded E δ Q (act A Q f) +
      4 * ((∫ r, marginal g₁ (Q - r) * f r ^ 2) + ∫ r, marginal g₂ r * f r ^ 2) := by
  obtain ⟨⟨hψ, hA⟩, h₁, h₂, c, hc, le⟩ := h
  --> h₁ : Affords E δ g₁;  h₂ : Affords E δ g₂;  hψ : Decays ψ;  hA : Decays A;  c : ℝ;  hc : |c| ≤ 1
  --> le : ∀ (p r s : Space), |ψ (p, r, s) - c * A (p, r, s)| ≤ envelope δ g₁ (p + (r + s)) r s p + envelope δ g₂ (p + (r + s)) s r p
  obtain ⟨b, I, hI, hb⟩ := h₁.schur hf Q
  --> b I : Space → ℝ;  hI : HasIntegral I (∫ (r : Space), marginal g₁ (Q - r) * f r ^ 2)
  --> hb : ∀ (p : Space), HasIntegral (fun r => envelope δ g₁ (p + Q) r (Q - r) p * |f r|) (b p) ∧ 0 ≤ I p ∧ |b p| ≤ √(1 - E (p + Q) / δ (p + Q)) * √(I p)
  obtain ⟨b', J, hJ, hb'⟩ :=
    h₂.schur (f := fun r => f (Q - r)) (by simpa using (hf.dilate (-1)).translate Q) Q
  --> b' J : Space → ℝ;  hJ : HasIntegral J (∫ (r : Space), marginal g₂ (Q - r) * f (Q - r) ^ 2)
  --> hb' : ∀ (p : Space), HasIntegral (fun r => envelope δ g₂ (p + Q) r (Q - r) p * |f (Q - r)|) (b' p) ∧ 0 ≤ J p ∧ |b' p| ≤ √(1 - E (p + Q) / δ (p + Q)) * √(J p)
  rw [integral_sub_left_eq_self fun r => marginal g₂ r * f r ^ 2] at hJ
  --> hJ : HasIntegral J (∫ (x : Space), marginal g₂ x * f x ^ 2 ∂volume)
  refine (decays_act hψ hf Q).sq.hasIntegral.le
    ((hasIntegral_padded h₁.base h₁.gap (decays_act hA hf Q) Q).add ((hI.add hJ).const_mul 4))
    fun p => ?_
  --> p : Space  ⊢ act ψ Q f p ^ 2 ≤ (2 - E (p + Q) / δ (p + Q)) * act A Q f p ^ 2 + 4 * (I p + J p)
  have sum {φ} (h : Decays φ) : HasIntegral _ (act φ Q f p) :=
    (((decays_transfer h Q).slice p).mul hf).hasIntegral
  -- At each `p`, the images under `ψ` and `c A` differ by at most those under the envelopes.
  --> sum : ∀ {φ : Triple → ℝ}, Decays φ → HasIntegral (fun x => φ ((p, x).1, (p, x).2, Q - (p, x).2) * f x) (act φ Q f p)
  have near : |act ψ Q f p - c * act A Q f p| ≤ b p + b' p := by
    rw [← ((sum hψ).sub ((sum hA).const_mul c)).eq]
    --> ⊢ |∫ (x : Space), ψ ((p, x).1, (p, x).2, Q - (p, x).2) * f x - c * (A ((p, x).1, (p, x).2, Q - (p, x).2) * f x)| ≤ b p + b' p
    refine ((hb p).1.add ((hb' p).1.comp_sub Q)).abs_integral_le fun r => ?_
    --> r : Space
    --> ⊢ |ψ ((p, r).1, (p, r).2, Q - (p, r).2) * f r - c * (A ((p, r).1, (p, r).2, Q - (p, r).2) * f r)| ≤ envelope δ g₁ (p + Q) r (Q - r) p * |f r| + envelope δ g₂ (p + Q) (Q - r) (Q - (Q - r)) p * |f (Q - (Q - r))|
    grw [← mul_assoc, ← sub_mul, abs_mul, le]
    --> ⊢ (envelope δ g₁ ((p, r).1 + ((p, r).2 + (Q - (p, r).2))) (p, r).2 (Q - (p, r).2) (p, r).1 + envelope δ g₂ ((p, r).1 + ((p, r).2 + (Q - (p, r).2))) (Q - (p, r).2) (p, r).2 (p, r).1) * |f r| ≤ …
    simp [add_mul]
  grw [le_of_abs_le (hb p).2.2, le_of_abs_le (hb' p).2.2] at near
  -- Expand the square, with `e² = 1 - E / δ`. This is where the weight of `padded` comes from.
  --> near : |act ψ Q f p - c * act A Q f p| ≤ √(1 - E (p + Q) / δ (p + Q)) * √(I p) + √(1 - E (p + Q) / δ (p + Q)) * √(J p)
  have real {x e u v : ℝ} (he : e ^ 2 ≤ 1) :
      (x + (e * u + e * v)) ^ 2 ≤ (1 + e ^ 2) * x ^ 2 + 4 * (u ^ 2 + v ^ 2) := by
    nlinarith [sq_nonneg (e * x - u - v), sq_nonneg (u - v), sq_nonneg (u + v)]
  have root := sq_sqrt (sub_nonneg.2 ((div_le_one (h₁.gap.pos _)).2 (h₁.base_le (p + Q))))
  --> root : √(1 - E (p + Q) / δ (p + Q)) ^ 2 = 1 - E (p + Q) / δ (p + Q)
  grw [sq_le_of_abs_sub_le hc near,
    real (root.trans_le <| sub_le_self _ (div_pos (h₁.base.pos _) (h₁.gap.pos _)).le), root, sq_abs,
    sq_sqrt (hb p).2.1, sq_sqrt (hb' p).2.1]
  --> ⊢ (1 + (1 - E (p + Q) / δ (p + Q))) * act A Q f p ^ 2 + 4 * (I p + J p) ≤ …
  linarith

/-- The two other channels add at most a fixed multiple of the plateau to the squared norm of a
column. So the diagonals grow only geometrically along the chain. -/
theorem column_le (h : IsNear E δ g₁ g₂ ψ A) (le₁ : g₁ ≤ plateau L M) (le₂ : g₂ ≤ plateau L M)
    (r s : Space) :
    ∫ p, ψ (p, r, s) ^ 2 ≤ 5 / 2 * (∫ p, A (p, r, s) ^ 2) + 5 / 3 * plateau L M (r, s) := by
  obtain ⟨⟨hψ, hA⟩, h₁, h₂, c, hc, le⟩ := h
  --> h₁ : Affords E δ g₁;  h₂ : Affords E δ g₂;  hψ : Decays ψ;  hA : Decays A;  c : ℝ;  hc : |c| ≤ 1
  --> le : ∀ (p r s : Space), |ψ (p, r, s) - c * A (p, r, s)| ≤ envelope δ g₁ (p + (r + s)) r s p + envelope δ g₂ (p + (r + s)) s r p
  have real (x u v : ℝ) : (x + (u + v)) ^ 2 ≤ 5 / 2 * x ^ 2 + 10 / 3 * (u ^ 2 + v ^ 2) := by
    linarith [sq_nonneg (3 * x - 2 * (u + v)), sq_nonneg (u - v)]
  have := (h₁.nonneg (r, s)).trans (le₁ _)
  --> this : 0 ≤ plateau L M (r, s)
  grw [(decays_column hψ r s).sq.hasIntegral.le
      (((decays_column hA r s).sq.hasIntegral.const_mul (5 / 2)).add
        ((((h₁.column r (r + s)).const_mul (1 / δ r)).add
          ((h₂.column s (r + s)).const_mul (1 / δ s))).const_mul
          (10 / 3 * plateau L M (r, s)))) fun p => ?_,
    h₁.marginal_div_le, h₂.marginal_div_le]
  --> ⊢ (5 / 2 * ∫ (x : Space), A (x, r, s) ^ 2) + 10 / 3 * plateau L M (r, s) * (1 / 4 + 1 / 4) ≤ …
  · linarith
  --> p : Space
  --> ⊢ ψ (p, r, s) ^ 2 ≤ 5 / 2 * A (p, r, s) ^ 2 + 10 / 3 * plateau L M (r, s) * (1 / δ r * g₁ (p + (r + s), -r) + 1 / δ s * g₂ (p + (r + s), -s))
  · grw [sq_le_of_abs_sub_le hc (le p r s), real, sq_abs, h₁.envelope_sq_le le₁,
      h₂.envelope_sq_le le₂, plateau_swap]
    --> ⊢ 5 / 2 * A (p, r, s) ^ 2 + 10 / 3 * (plateau L M (s, r) * (1 / δ r * g₁ (p + (r + s), -r)) + plateau L M (s, r) * (1 / δ s * g₂ (p + (r + s), -s))) ≤ 5 / 2 * A (p, r, s) ^ 2 + 10 / 3 * plateau L M (s, r) * …
    linarith

variable (h : IsNear E δ g₁ g₂ ψ (piece δ φ)) (bounded : GramLE φ E)
include h bounded

/-- The bound on the Gram kernel grows from `E` to `E + 2 (δ - E)`. -/
theorem gramLE : GramLE ψ fun k => 2 * δ k - E k := by
  refine ⟨h.decays.1, fun Q f hf => ?_⟩
  --> Q : Space;  f : Space → ℝ;  hf : Decays f
  --> ⊢ (∫ (p : Space), act ψ Q f p ^ 2) + ∫ (p : Space), act (mirror ψ) Q f p ^ 2 ≤ ∫ (r : Space), (2 * δ r - E r + (2 * δ (Q - r) - E (Q - r))) * f r ^ 2
  have form {u v} (hu : IsMultiplier u) (hv : IsMultiplier v) :=
    ((hu.comp (Q - ·)).mul hf.sq).hasIntegral.add (hv.mul hf.sq).hasIntegral
  --> form : ∀ {u v : Space → ℝ}, IsMultiplier u → IsMultiplier v → HasIntegral (fun x => u (Q - x) * f x ^ 2 + v x * f x ^ 2) ((∫ (x : Space), u (Q - x) * f x ^ 2) + ∫ (x : Space), v x * f x ^ 2)
  have m₁ : IsMultiplier (marginal g₁) := h.first.decays.integral.isMultiplier
  have m₂ : IsMultiplier (marginal g₂) := h.second.decays.integral.isMultiplier
  have old := form h.first.base.1 h.first.base.1
  --> old : HasIntegral (fun x => E (Q - x) * f x ^ 2 + E x * f x ^ 2) ((∫ (x : Space), E (Q - x) * f x ^ 2) + ∫ (x : Space), E x * f x ^ 2)
  have new := ((form h.first.gap.1 h.first.gap.1).const_mul 2).sub old
  --> new : HasIntegral (fun x => 2 * (δ (Q - x) * f x ^ 2 + δ x * f x ^ 2) - (E (Q - x) * f x ^ 2 + E x * f x ^ 2)) (2 * ((∫ (x : Space), δ (Q - x) * f x ^ 2) + ∫ (x : Space), δ x * f x ^ 2) - ((∫ (x : Space), E (Q - x) * f x ^ 2) + ∫ (x : Space), E x * f x ^ 2))
  have own := (bounded.act_piece_le h.first.base h.first.gap hf Q).trans_eq
    (old.congr (fun _ => by ring) rfl).eq
  --> own : padded E δ Q (act (piece δ φ) Q f) + padded E δ Q (act (mirror (piece δ φ)) Q f) ≤ (∫ (x : Space), E (Q - x) * f x ^ 2) + ∫ (x : Space), E x * f x ^ 2
  refine le_of_le_of_eq ?_ (new.congr (fun _ => by ring) rfl).eq.symm
  --> ⊢ … ≤ 2 * ((∫ (x : Space), δ (Q - x) * f x ^ 2) + ∫ (x : Space), δ x * f x ^ 2) - ((∫ (x : Space), E (Q - x) * f x ^ 2) + ∫ (x : Space), E x * f x ^ 2)
  linarith [h.act_le hf Q, h.mirror.act_le hf Q,
    (old.add (((form m₁ m₂).add (form m₂ m₁)).const_mul 4)).le new fun r => by
      --> r : Space
      --> ⊢ E (Q - r) * f r ^ 2 + E r * f r ^ 2 + 4 * (marginal g₁ (Q - r) * f r ^ 2 + marginal g₂ r * f r ^ 2 + (marginal g₂ (Q - r) * f r ^ 2 + marginal g₁ r * f r ^ 2)) ≤ 2 * (δ (Q - r) * f r ^ 2 + δ r * f r ^ 2) - (E (Q - r) * f r ^ 2 + E r * f r ^ 2)
      linear_combination 4 * f r ^ 2 *
        (h.first.le r + h.second.le r + h.first.le (Q - r) + h.second.le (Q - r))]

/-- The new diagonal vanishes beyond the same `L`, and its bound grows by `35 / 6`. All that matters
is that this is less than the factor 6 which each link of the chain gains. -/
theorem diagonal_le (le : diagonal φ ≤ plateau L M) (le₁ : g₁ ≤ plateau L (2 * M))
    (le₂ : g₂ ≤ plateau L (2 * M)) : diagonal ψ ≤ plateau L (35 / 6 * M) := by
  intro (r, s)
  --> r s : Space  ⊢ diagonal ψ (r, s) ≤ plateau L (35 / 6 * M) (r, s)
  have own := (bounded.diagonal_piece_le h.first.base h.first.gap h.first.base_le (r, s)).trans
    (le _)
  --> own : diagonal (piece δ φ) (r, s) ≤ plateau L M (r, s)
  grw [diagonal_eq, h.column_le le₁ le₂, h.column_le le₁ le₂, plateau_swap r s]
  --> ⊢ 2⁻¹ * ((5 / 2 * ∫ (p : Space), piece δ φ (p, r, s) ^ 2) + 5 / 3 * plateau L (2 * M) (r, s) + ((5 / 2 * ∫ (p : Space), piece δ φ (p, s, r) ^ 2) + 5 / 3 * plateau L (2 * M) (r, s))) ≤ plateau L (35 / 6 * M) (r, s)
  simp only [diagonal_eq, plateau_mul] at own ⊢
  --> own : 2⁻¹ * ((∫ (p : Space), piece δ φ (p, r, s) ^ 2) + ∫ (p : Space), piece δ φ (p, s, r) ^ 2) ≤ plateau L M (r, s)
  --> ⊢ 2⁻¹ * (… + 5 / 3 * (2 * plateau L M (r, s)) + (… + 5 / 3 * (2 * plateau L M (r, s)))) ≤ 35 / 6 * plateau L M (r, s)
  linarith

end IsNear

end Jellium.Chain

end

end Jellium.Lower.Chain.Crossed

section Jellium.Lower.Chain.Step

/-!
# One link of the chain

A cubic operator `T (x, y, z)` creates the momentum `-x` and destroys `y` and `z`. With this sign,
the transfer of every channel is a sum of two arguments, so that all channels look alike.

The two-body part of the square of `T` consists of the Gram kernels of its four `view`s: for pairs
of electrons as a singlet or a triplet, and for an electron and a hole as a wave of charge or of
spin. Their pieces form the cubic operator `nextCubic`. We show that it is not much larger than `T`.

## Main statements

* `IsCubic.exists_isNear`: each view of the next operator is its own piece, up to a factor and to
  crossed terms.
* `IsCubic.sqSize_nextCubic_le`: the squared norm grows by at most `13 / 4`, because the pieces of
  different channels are nearly orthogonal.
-/

open MeasureTheory Real
open scoped Shortcuts

noncomputable section

namespace Jellium.Chain

variable {T φ ψ : Triple → ℝ} {E δ : Space → ℝ} {w L M : ℝ}

/-- The spins of a pair of electrons, and those of an electron and a hole. -/
inductive Channel | singlet | triplet | charge | spin

/-- The amplitude of a cubic operator in each channel. -/
def view (T : Triple → ℝ) : Channel → Triple → ℝ
  | .singlet, k => T k + mirror T k
  | .triplet, k => T k - mirror T k
  | .charge, k => 2 * T (k.2.2, k.1, k.2.1) - T (k.2.2, k.2.1, k.1)
  | .spin, k => T (k.2.2, k.2.1, k.1)

/-- The square of a cubic kernel, summed over the spins: one singlet and three triplets. -/
def spinSquare (T : Triple → ℝ) (k : Triple) : ℝ :=
  4⁻¹ * (view T .singlet k ^ 2 + 3 * view T .triplet k ^ 2)

/-- The squared Hilbert-Schmidt norm of a cubic operator. -/
def sqSize (T : Triple → ℝ) : ℝ := ∫ k, spinSquare T k

/-- `w` times the diagonals of the amplitudes `φ` for spin 0 and `ψ` for spin 1, with their
multiplicities. -/
def load (w : ℝ) (φ ψ : Triple → ℝ) (k : Space × Space) : ℝ := w * (diagonal φ k + 3 * diagonal ψ k)

/-- The load of pairs of electrons. -/
abbrev pairLoad (T : Triple → ℝ) := load 4⁻¹ (view T .singlet) (view T .triplet)

/-- The load of pairs of an electron and a hole. -/
abbrev holeLoad (T : Triple → ℝ) := load 2⁻¹ (view T .charge) (view T .spin)

/-- The cubic operator that we trade the square of `T` for, with the gap `δ`. -/
def nextCubic (δ : Space → ℝ) (T : Triple → ℝ) (k : Triple) : ℝ :=
  let P i := piece δ (view T i)
  4⁻¹ * (P .singlet k + P .triplet k) +
    2⁻¹ * (P .charge (k.2.1, k.2.2, k.1) - P .spin (k.2.1, k.2.2, k.1)) -
    P .spin (k.2.2, k.2.1, k.1)

theorem spinSquare_nonneg (T : Triple → ℝ) (k : Triple) : 0 ≤ spinSquare T k := by
  unfold spinSquare
  --> ⊢ 0 ≤ 4⁻¹ * (view T Channel.singlet k ^ 2 + 3 * view T Channel.triplet k ^ 2)
  positivity

theorem sqSize_nonneg (T : Triple → ℝ) : 0 ≤ sqSize T := integral_nonneg (spinSquare_nonneg T)

/-- The piece of the singlets is symmetric in its two electrons, and that of the triplets is
antisymmetric. -/
theorem piece_mirror (δ : Space → ℝ) (T : Triple → ℝ) (p r s : Space) :
    piece δ (view T .singlet) (p, s, r) = piece δ (view T .singlet) (p, r, s) ∧
    piece δ (view T .triplet) (p, s, r) = -piece δ (view T .triplet) (p, r, s) := by
  have same (p) : view T .singlet (p, s, r) = view T .singlet (p, r, s) := add_comm ..
  have sign (p) : view T .triplet (p, s, r) = -view T .triplet (p, r, s) := (neg_sub ..).symm
  simp only [piece, gramKernel, overlap, same, sign, mul_neg, integral_neg, add_comm s, true_and]
  ring

theorem load_le (le : ∀ i, diagonal (view T i) ≤ plateau L M) (i j : Channel)
    (hw : w ∈ Set.Icc 0 2⁻¹ := by norm_num) : load w (view T i) (view T j) ≤ plateau L (2 * M) := by
  intro k
  --> k : Space × Space  ⊢ load w (view T i) (view T j) k ≤ plateau L (2 * M) k
  rw [load, plateau_mul]
  --> ⊢ w * (diagonal (view T i) k + 3 * diagonal (view T j) k) ≤ 2 * plateau L M k
  nlinarith [le i k, le j k, diagonal_nonneg (view T i) k, hw.1, hw.2]

/-- A decaying cubic operator that is invariant under inversion. -/
structure IsCubic (T : Triple → ℝ) : Prop where
  decays : Decays T
  even : T.Even

namespace IsCubic

variable (h : IsCubic T)
include h

theorem apply_neg (x y z : Space) : T (-x, -y, -z) = T (x, y, z) := h.even (x, y, z)

protected theorem view (i : Channel) : IsCubic (view T i) := by
  refine ⟨?_, fun (x, y, z) => by cases i <;> simp only [Prod.neg_mk, view, mirror, h.apply_neg]⟩
  --> ⊢ Decays (view T i)
  have reverse := h.decays.comp fun k : Triple => (k.2.2, k.2.1, k.1)
  --> reverse : Decays fun x => T (x.2.2, x.2.1, x.1)
  cases i
  --> ⊢ Decays (view T Channel.singlet)
  exacts [h.decays.add (decays_mirror h.decays), h.decays.sub (decays_mirror h.decays),
    ((h.decays.comp fun k : Triple => (k.2.2, k.1, k.2.1)).const_mul 2).sub reverse, reverse]

protected theorem nextCubic (hδ : IsGap δ) : IsCubic (nextCubic δ T) := by
  have P (i) := hδ.decays_piece (h.view i).decays
  --> P : ∀ (i : Channel), Decays (piece δ (view T i))
  exact ⟨((((P _).add (P _)).const_mul _).add
    ((((P .charge).sub (P .spin)).comp fun k : Triple => (k.2.1, k.2.2, k.1)).const_mul _)).sub
    ((P _).comp fun k : Triple => (k.2.2, k.2.1, k.1)), fun (x, y, z) => by
      --> x✝ : Triple;  x y z : Space  ⊢ nextCubic δ T (-(x, y, z)) = nextCubic δ T (x, y, z)
      simp only [Prod.neg_mk, nextCubic, piece, ← neg_add, gramKernel_neg (h.view _).even,
        share, hδ.even]⟩

theorem isLoad (i j : Channel) (hw : 0 ≤ w := by positivity) :
    IsLoad (load w (view T i) (view T j)) where
  decays := ((decays_diagonal (h.view i).decays).add
    ((decays_diagonal (h.view j).decays).const_mul 3)).const_mul w
  nonneg k := by grw [load, ← diagonal_nonneg, ← diagonal_nonneg]; /-> ⊢ 0 ≤ w * (0 + 3 * 0) -/ simp
  symm r s := by simp only [load, diagonal, gramKernel_swap _ r]
  even r s := by simp only [load, diagonal, gramKernel_neg (h.view _).even]

/-- One envelope covers the pieces for both spins of a channel. -/
theorem le_envelope (hδ : IsGap δ) (i j : Channel) (w : ℝ) (o p r s : Space)
    (hw : 0 ≤ w := by positivity) (eq : p + (r + s) = o := by ac_rfl) :
    w * (|piece δ (view T i) (p, r, s)| + 3 * |piece δ (view T j) (p, r, s)|) ≤
      envelope δ (load w (view T i) (view T j)) o p r s := by
  have one (i) := abs_gramKernel_le (h.view i).decays o (-p) r s
  --> one : ∀ (i : Channel), |gramKernel (view T i) o (-p) r s| ≤ √(diagonal (view T i) (o, -p)) * √(diagonal (view T i) (r, s))
  have pos := hδ.share_nonneg o p
  --> pos : 0 ≤ share δ o p
  simp only [piece, eq, abs_mul, abs_of_nonneg pos, envelope, load]
  --> ⊢ w * (share δ o p * |gramKernel (view T i) o (-p) r s| + 3 * (share δ o p * |gramKernel (view T j) o (-p) r s|)) ≤ share δ o p * (√(w * (diagonal (view T i) (o, -p) + 3 * diagonal (view T j) (o, -p))) * √(w * (diagonal (view T i) (r, s) + 3 * diagonal (view T j) (r, s))))
  linear_combination share δ o p * mul_le_sqrt_mul_sqrt (c := w) (add_le_sqrt_mul_sqrt (one i)
    (mul_le_sqrt_mul_sqrt (c := 3) (one j)) (by simp [diagonal_nonneg]))

theorem decays_spinSquare : Decays (spinSquare T) :=
  ((h.view _).decays.sq.add ((h.view _).decays.sq.const_mul 3)).const_mul _

/-- The norm is the same whether we couple the spins of the two electrons, or those of an electron
and the hole. -/
theorem sqSize_eq :
    (∫ k, view T .singlet k ^ 2) + 3 * ∫ k, view T .triplet k ^ 2 = 4 * sqSize T ∧
    (∫ k, view T .charge k ^ 2) + 3 * ∫ k, view T .spin k ^ 2 = 4 * sqSize T := by
  have sum (i j) :=
    ((h.view i).decays.sq.hasIntegral.add ((h.view j).decays.sq.hasIntegral.const_mul 3)).eq.symm
  --> sum : ∀ (i j : Channel), (∫ (x : Triple), view T i x ^ 2) + 3 * ∫ (x : Triple), view T j x ^ 2 = ∫ (x : Triple), view T i x ^ 2 + 3 * view T j x ^ 2
  have total := h.decays_spinSquare.hasIntegral.const_mul 4
  --> total : HasIntegral (fun x => 4 * spinSquare T x) (4 * ∫ (x : Triple), spinSquare T x)
  refine ⟨(sum ..).trans (total.congr (fun _ => ?_) rfl).eq,
      (sum ..).trans ((total.comp fun k => (k.2.2, k.2.1, k.1)).congr (fun _ => ?_) rfl).eq⟩ <;>
    simp only [spinSquare, view, mirror] <;> ring

/-- The total loads are multiples of the squared norm. -/
theorem integral_load : ∫ k, pairLoad T k = sqSize T ∧ ∫ k, holeLoad T k = 2 * sqSize T := by
  simp only [load, integral_const_mul, h.sqSize_eq, ← mul_assoc, fun i j =>
    ((hasIntegral_diagonal (h.view i).decays).add
      ((hasIntegral_diagonal (h.view j).decays).const_mul 3)).eq]
  --> ⊢ 4⁻¹ * 4 * sqSize T = sqSize T ∧ 2⁻¹ * 4 * sqSize T = 2 * sqSize T
  norm_num

/-- Each electron of a pair also occurs together with the hole. So a gap that affords `holeLoad`
also affords `pairLoad`. -/
theorem marginal_le (r : Space) : marginal (pairLoad T) r ≤ marginal (holeLoad T) r := by
  have one (i r s) := (decays_column (h.view i).decays r s).sq.hasIntegral
  --> one : ∀ (i : Channel) (r s : Space), HasIntegral (fun x => view T i (x, r, s) ^ 2) (∫ (x : Space), view T i (x, r, s) ^ 2)
  have both (i s) :=
    (((one i r s).add (one i s r)).const_mul 2⁻¹).congr (fun _ => rfl) (diagonal_eq ..)
  --> both : ∀ (i : Channel) (s : Space), HasIntegral (fun x => 2⁻¹ * (view T i (x, r, s) ^ 2 + view T i (x, s, r) ^ 2)) (diagonal (view T i) (r, s))
  have sum (w i j s) := ((both i s).add ((both j s).const_mul 3)).const_mul w
  -- Both sides compare with the squared norm of `T` at a fixed second argument.
  --> sum : ∀ (w : ℝ) (i j : Channel) (s : Space), HasIntegral (fun x => w * (2⁻¹ * (view T i (x, r, s) ^ 2 + view T i (x, s, r) ^ 2) + 3 * (2⁻¹ * (view T j (x, r, s) ^ 2 + view T j (x, s, r) ^ 2)))) (w * (diagonal (view T i) (r, s) + 3 * diagonal (view T j) (r, s)))
  have middle := (h.decays_spinSquare.comp fun k : Triple => (k.2.1, k.1, k.2.2)).slice r
  --> middle : Decays fun y => spinSquare T ((r, y).2.1, (r, y).1, (r, y).2.2)
  refine (((h.isLoad ..).row r).le (middle.hasIntegral_swap volume)
    fun s => (sum ..).le (middle.swap.slice s).hasIntegral fun p => ?_).trans
    (middle.integral.hasIntegral.le ((h.isLoad ..).row r)
      fun s => (middle.slice s).hasIntegral.le (sum ..) fun p => ?_)
  --> s p : Space
  --> ⊢ 4⁻¹ * (2⁻¹ * (view T Channel.singlet (p, r, s) ^ 2 + view T Channel.singlet (p, s, r) ^ 2) + 3 * (2⁻¹ * (view T Channel.triplet (p, r, s) ^ 2 + view T Channel.triplet (p, s, r) ^ 2))) ≤ spinSquare T ((r, (s, p).2, (s, p).1).2.1, (r, (s, p).2, (s, p).1).1, (r, (s, p).2, (s, p).1).2.2)
  · simp only [spinSquare, view, mirror]
    --> ⊢ 4⁻¹ * (2⁻¹ * ((T (p, r, s) + T (p, s, r)) ^ 2 + (T (p, s, r) + T (p, r, s)) ^ 2) + 3 * (2⁻¹ * ((T (p, r, s) - T (p, s, r)) ^ 2 + (T (p, s, r) - T (p, r, s)) ^ 2))) ≤ 4⁻¹ * ((T (p, r, s) + T (p, s, r)) ^ 2 + 3 * (T (p, r, s) - T (p, s, r)) ^ 2)
    linarith
  --> s p : Space
  --> ⊢ spinSquare T ((r, s, p).2.1, (r, s, p).1, (r, s, p).2.2) ≤ 2⁻¹ * (2⁻¹ * (view T Channel.charge (p, r, s) ^ 2 + view T Channel.charge (p, s, r) ^ 2) + 3 * (2⁻¹ * (view T Channel.spin (p, r, s) ^ 2 + view T Channel.spin (p, s, r) ^ 2)))
  · have := spinSquare_nonneg T (r, p, s)
    --> this : 0 ≤ spinSquare T (r, p, s)
    simp only [spinSquare, view, mirror] at this ⊢
    --> this : 0 ≤ 4⁻¹ * ((T (r, p, s) + T (r, s, p)) ^ 2 + 3 * (T (r, p, s) - T (r, s, p)) ^ 2)
    --> ⊢ 4⁻¹ * ((T (s, r, p) + T (s, p, r)) ^ 2 + 3 * (T (s, r, p) - T (s, p, r)) ^ 2) ≤ 2⁻¹ * (2⁻¹ * ((2 * T (s, p, r) - T (s, r, p)) ^ 2 + (2 * T (r, p, s) - T (r, s, p)) ^ 2) + 3 * (2⁻¹ * (T (s, r, p) ^ 2 + T (r, s, p) ^ 2)))
    linarith

variable (hole : Affords E δ (holeLoad T))
include hole

theorem affords : Affords E δ (pairLoad T) :=
  ⟨h.isLoad .., hole.base, hole.gap, fun k => (h.marginal_le k).trans (hole.le k)⟩

/-- In each channel, the next operator is that channel's piece, up to crossed terms. -/
theorem exists_isNear (i : Channel) :
    ∃ g, (g = holeLoad T ∨ g = pairLoad T) ∧
      IsNear E δ (holeLoad T) g (view (nextCubic δ T) i) (piece δ (view T i)) := by
  have hδ := hole.gap
  --> hδ : IsGap δ
  have decays := And.intro ((h.nextCubic hδ).view i).decays (hδ.decays_piece (h.view i).decays)
  --> decays : Decays (view (nextCubic δ T) i) ∧ Decays (piece δ (view T i))
  cases i
  -- For two electrons, both crossed terms come from an electron and a hole.
  --> decays : Decays (view (nextCubic δ T) Channel.singlet) ∧ Decays (piece δ (view T Channel.singlet))
  --> ⊢ ∃ g, (g = holeLoad T ∨ g = pairLoad T) ∧ IsNear E δ (holeLoad T) g (view (nextCubic δ T) Channel.singlet) (piece δ (view T Channel.singlet))
  case singlet | triplet =>
    refine ⟨_, .inl rfl, decays, hole, hole, 2⁻¹, by norm_num, fun p r s => ?_⟩
    grw [← h.le_envelope hδ _ _ 2⁻¹ (p + (r + s)) r s p,
      ← h.le_envelope hδ _ _ 2⁻¹ (p + (r + s)) s r p]
    simp only [view.eq_1 (nextCubic δ T), view.eq_2 (nextCubic δ T), mirror, nextCubic,
      piece_mirror δ T p r s]
    rw [abs_le]
    grind only [!le_abs_self, !neg_abs_le]
  -- For an electron and a hole, there is one crossed term of each kind.
  --> decays : Decays (view (nextCubic δ T) Channel.charge) ∧ Decays (piece δ (view T Channel.charge))
  --> ⊢ ∃ g, (g = holeLoad T ∨ g = pairLoad T) ∧ IsNear E δ (holeLoad T) g (view (nextCubic δ T) Channel.charge) (piece δ (view T Channel.charge))
  case' charge => refine ⟨_, .inr rfl, decays, hole, h.affords hole, 1, by simp, fun p r s => ?_⟩
  case' spin => refine ⟨_, .inr rfl, decays, hole, h.affords hole, -1, by simp, fun p r s => ?_⟩
  --> decays : Decays (view (nextCubic δ T) Channel.spin) ∧ Decays (piece δ (view T Channel.spin))
  --> p r s : Space
  --> ⊢ |view (nextCubic δ T) Channel.spin (p, r, s) - -1 * piece δ (view T Channel.spin) (p, r, s)| ≤ envelope δ (holeLoad T) (p + (r + s)) r s p + envelope δ (pairLoad T) (p + (r + s)) s r p
  all_goals
    grw [hole.envelope_swap, ← h.le_envelope hδ _ _ 2⁻¹ (p + (r + s)) r p s,
      ← h.le_envelope hδ _ _ 4⁻¹ (p + (r + s)) s r p]
    simp only [view.eq_3 (nextCubic δ T), view.eq_4 (nextCubic δ T), nextCubic,
      piece_mirror δ T s r p]
    rw [abs_le]
    grind only [!le_abs_self, !neg_abs_le]

/-- One step multiplies the squared norm by at most `13 / 4`. -/
theorem sqSize_nextCubic_le (bounded : ∀ i, GramLE (view T i) E) :
    sqSize (nextCubic δ T) ≤ 13 / 4 * sqSize T := by
  have hδ := hole.gap
  --> hδ : IsGap δ
  have P (i) := hδ.decays_piece (h.view i).decays
  -- Each piece is no larger than the view from which it comes.
  --> P : ∀ (i : Channel), Decays (piece δ (view T i))
  have own (i) := (hasIntegral_diagonal (P i)).le (hasIntegral_diagonal (h.view i).decays)
    ((bounded i).diagonal_piece_le hole.base hδ hole.base_le)
  --> own : ∀ (i : Channel), ∫ (k : Triple), piece δ (view T i) k ^ 2 ≤ ∫ (k : Triple), view T i k ^ 2
  have squares (i j) := (P i).sq.hasIntegral.add ((P j).sq.hasIntegral.const_mul 3)
  -- Pieces of different channels overlap only as much as their envelopes, which is little.
  --> squares : ∀ (i j : Channel), HasIntegral (fun x => piece δ (view T i) x ^ 2 + 3 * piece δ (view T j) x ^ 2) ((∫ (x : Triple), piece δ (view T i) x ^ 2) + 3 * ∫ (x : Triple), piece δ (view T j) x ^ 2)
  obtain ⟨F, a, ha, hF, mixed⟩ := (h.affords hole).exists_envelope_mul_le hole
  --> F : Triple → ℝ;  a : ℝ;  ha : a ≤ (∫ (k : Space × Space), pairLoad T k) / 4;  hF : HasIntegral F a
  --> mixed : ∀ (x y z o : Space), z + (x + y) = o → envelope δ (pairLoad T) o x y z * envelope δ (holeLoad T) o y x z ≤ F (x, y, z)
  obtain ⟨H, b, hb, hH, holes⟩ := hole.exists_envelope_mul_le hole
  --> H : Triple → ℝ;  b : ℝ;  hb : b ≤ (∫ (k : Space × Space), holeLoad T k) / 4;  hH : HasIntegral H b
  --> holes : ∀ (x y z o : Space), z + (x + y) = o → envelope δ (holeLoad T) o x y z * envelope δ (holeLoad T) o y x z ≤ H (x, y, z)
  have half := (((squares .charge .spin).const_mul 4⁻¹).comp fun k => (k.2.2, k.2.1, k.1)).add hF
  --> half : HasIntegral (fun x => 4⁻¹ * (piece δ (view T Channel.charge) (x.2.2, x.2.1, x.1) ^ 2 + 3 * piece δ (view T Channel.spin) (x.2.2, x.2.1, x.1) ^ 2) + F x) (4⁻¹ * ((∫ (x : Triple), piece δ (view T Channel.charge) x ^ 2) + 3 * ∫ (x : Triple), piece δ (view T Channel.spin) x ^ 2) + a)
  refine ((h.nextCubic hδ).decays_spinSquare.hasIntegral.le
    (((squares .singlet .triplet).const_mul 16⁻¹).add half
      |>.add (half.comp fun k => (k.1, k.2.2, k.2.1)) |>.add (hH.comp fun k => (k.2.2, k.2.1, k.1)))
    fun (x, y, z) => ?_).trans ?_
  -- It remains to multiply out the sum of the three channels, point by point.
  --> x✝ : Triple;  x y z : Space  ⊢ (long)
  · have one := h.le_envelope hδ .singlet .triplet 4⁻¹ (x + y + z) x y z
    --> one : 4⁻¹ * (|piece δ (view T Channel.singlet) (x, y, z)| + 3 * |piece δ (view T Channel.triplet) (x, y, z)|) ≤ envelope δ (load 4⁻¹ (view T Channel.singlet) (view T Channel.triplet)) (x + y + z) x y z
    --> ⊢ (long)
    have two := h.le_envelope hδ .charge .spin 2⁻¹ (x + y + z) y z x
    --> two : 2⁻¹ * (|piece δ (view T Channel.charge) (y, z, x)| + 3 * |piece δ (view T Channel.spin) (y, z, x)|) ≤ envelope δ (load 2⁻¹ (view T Channel.charge) (view T Channel.spin)) (x + y + z) y z x
    --> ⊢ (long)
    have three := h.le_envelope hδ .charge .spin 2⁻¹ (x + y + z) z y x
    --> three : 2⁻¹ * (|piece δ (view T Channel.charge) (z, y, x)| + 3 * |piece δ (view T Channel.spin) (z, y, x)|) ≤ envelope δ (load 2⁻¹ (view T Channel.charge) (view T Channel.spin)) (x + y + z) z y x
    --> ⊢ (long)
    have cross {w w' a b c d u v : ℝ} (hu : w * (|a| + 3 * |b|) ≤ u) (hv : w' * (|c| + 3 * |d|) ≤ v)
        (pos : 0 ≤ w ∧ 0 ≤ w' := by simp) :=
      have le (s t : ℝ) := abs_le.1 (abs_mul s t).le
      And.intro (mul_le_mul_of_nonneg hu hv (by bound) (hv.trans' (by bound)))
        (And.intro (And.intro (le a c) (le a d)) (And.intro (le b c) (le b d)))
    --> cross : ∀ {w w' a b c d u v : ℝ}, w * (|a| + 3 * |b|) ≤ u → w' * (|c| + 3 * |d|) ≤ v → autoParam (0 ≤ w ∧ 0 ≤ w') sqSize_nextCubic_le._auto_1_3 → w * (|a| + 3 * |b|) * (w' * (|c| + 3 * |d|)) ≤ u * v ∧ ((-(|a| * |c|) ≤ a * c ∧ a * c ≤ |a| * |c|) ∧ -(|a| * |d|) ≤ a * d ∧ a * d ≤ |a| * |d|) ∧ (-(|b| * |c|) ≤ b * c ∧ b * c ≤ |b| * |c|) ∧ -(|b| * |d|) ≤ b * d ∧ b * d ≤ |b| * |d|
    --> ⊢ (long)
    dsimp only
    --> ⊢ spinSquare (nextCubic δ T) (x, y, z) ≤ 16⁻¹ * (piece δ (view T Channel.singlet) (x, y, z) ^ 2 + 3 * piece δ (view T Channel.triplet) (x, y, z) ^ 2) + (4⁻¹ * (piece δ (view T Channel.charge) (z, y, x) ^ 2 + 3 * piece δ (view T Channel.spin) (z, y, x) ^ 2) + F (x, y, z)) + (4⁻¹ * (piece δ (view T Channel.charge) (y, z, x) ^ 2 + 3 * piece δ (view T Channel.spin) (y, z, x) ^ 2) + F (x, z, y)) + H (z, y, x)
    grw [← mixed x y z (x + y + z) (by abel), ← mixed x z y (x + y + z) (by abel),
      ← holes z y x (x + y + z) (by abel)]
    --> ⊢ … ≤ … + (… + envelope δ (pairLoad T) (x + y + z) x y z * envelope δ (holeLoad T) (x + y + z) y x z) + (… + envelope δ (pairLoad T) (x + y + z) x z y * envelope δ (holeLoad T) (x + y + z) z x y) + envelope δ (holeLoad T) (x + y + z) z y x * envelope δ (holeLoad T) (x + y + z) y z x
    simp only [spinSquare, view.eq_1 (nextCubic δ T), view.eq_2 (nextCubic δ T), mirror, nextCubic,
      piece_mirror δ T x y z, hole.envelope_swap _ _ x, (h.affords hole).envelope_swap _ x z]
    unfold pairLoad holeLoad
    linarith only [cross one two, cross one three, cross three two]
  --> ⊢ 16⁻¹ * ((∫ (x : Triple), piece δ (view T Channel.singlet) x ^ 2) + 3 * ∫ (x : Triple), piece δ (view T Channel.triplet) x ^ 2) + (4⁻¹ * ((∫ (x : Triple), piece δ (view T Channel.charge) x ^ 2) + 3 * ∫ (x : Triple), piece δ (view T Channel.spin) x ^ 2) + a) + (4⁻¹ * ((∫ (x : Triple), piece δ (view T Channel.charge) x ^ 2) + 3 * ∫ (x : Triple), piece δ (view T Channel.spin) x ^ 2) + a) + b ≤ 13 / 4 * sqSize T
  · linarith [own .singlet, own .triplet, own .charge, own .spin, h.sqSize_eq, h.integral_load]

end IsCubic

end Jellium.Chain

end

end Jellium.Lower.Chain.Step

section Jellium.Lower.Chain.Main

/-!
# Small kernels have small cumulants

A numerical sum of squares leaves a remainder with millions of small terms. We want them to add in
quadrature, so we need to bound its cumulant `Λ` by its Hilbert-Schmidt norm.

The condition T2 bounds the cumulant of `T` in terms of its `square`, `σ T = ‖T‖² + Λ (T ∗ T)`. The
last term is again a cumulant, so we can trade it in the same way. For any `r > 0`,

    σ T ≤ ‖T‖² + r / 2 * ∫ δ n (1 - n) + σ (next δ T) / (2 r).

Instead of summing this infinite chain, we guess a bound on `σ` that reproduces itself. With
`r = 3`, a violation would then grow sixfold at each link, while the kernels grow only by `35 / 6`.
That is impossible, since `Λ` is continuous.

## Main statement

* `IsCubic.cumulant_le` needs only the norm of the kernel, and its largest norm at any one transfer.
  Something like the second is unavoidable, since a superconductor or a density wave has its
  correlations at a single transfer.
-/

open Filter MeasureTheory Real
open scoped Shortcuts

noncomputable section

namespace Jellium.Chain

variable {T φ : Triple → ℝ} {δ d : Space → ℝ} {ν F A B L M ε : ℝ} (G : Gas ν F)

/-- The two-body kernel of `∫ d k c†(k)` times the cubic operator `T`. For a constant `d`, any
kernel has this form on the shell. -/
def linear (d : Space → ℝ) (T : Triple → ℝ) : TwoBody := fun k₁ k₂ k₃ k₄ => d k₁ * T (-k₂, k₃, k₄)

/-- The two-body part of the square of a cubic operator. -/
abbrev products (T : Triple → ℝ) : TwoBody := channelProducts 2 fun k => T (-k.1, k.2)

/-- The terms of T2 that are quadratic in the cubic operator, once its mean field is subtracted and
its Pauli factors are bounded by 1. -/
def square (T : Triple → ℝ) : ℝ := sqSize T + G.cumulant (products T)

theorem converges_linear {S : ℕ → Triple → ℝ} (h : Converges S T) (hd : IsMultiplier d) :
    Converges (fun m => onShell (linear d (S m))) (onShell (linear d T)) :=
  have ⟨_, _, le⟩ := hd
  (h.comp fun k : Triple => (-k.1, k.2.1, k.2.2)).bdd_mul fun _ => le _

theorem cumulant_linear_mul (d : Space → ℝ) (r : ℝ) (T : Triple → ℝ) :
    G.cumulant (linear d (r * T ·)) = r * G.cumulant (linear d T) :=
  (G.cumulant_congr fun _ _ _ _ _ => mul_left_comm ..).trans (G.cumulant_const_mul ..)

theorem hasIntegral_mul_variance (h : IsMultiplier d) :
    HasIntegral (fun k => d k * G.variance k) (∫ k, d k * G.variance k) :=
  ⟨by simpa only [mul_comm] using h.integrable G.integrable_variance, rfl⟩

namespace IsCubic

variable (h : IsCubic T)
include h

/-! ### One trade -/

theorem decays_neg : Decays fun k : Triple => T (-k.1, k.2) :=
  h.decays.comp fun k : Triple => (-k.1, k.2.1, k.2.2)

/-- The condition T2, for the cubic operator less `r` times a linear one. It bounds their cross term
by the fluctuations of the occupations, and by the cubic operator's own square. -/
theorem T2 (hd : IsMultiplier d) (r : ℝ) :
    2 * r * G.cumulant (linear d T) ≤ r ^ 2 * (∫ k, d k ^ 2 * G.variance k) + square G T := by
  have positive := G.cumulant_T2 h.decays_neg (hd.map (-r * ·))
  --> positive : 0 ≤ (((∫ (k : Space), (-r * d k) ^ 2 * G.variance k) + ∫ (k : Triple), T (-k.1, k.2) * spinTrace 2 (fun k => T (-k.1, k.2)) k) + 2 * G.cumulant fun k₁ k₂ k₃ k₄ => -r * d k₁ * T (-(k₂, k₃, k₄).1, (k₂, k₃, k₄).2)) + G.cumulant (channelProducts 2 fun k => T (-k.1, k.2))
  have half := (h.decays_neg.mul (h.decays_neg.spinTrace (ν := 2))).hasIntegral.comp
    (fun k => (-k.1, k.2.1, k.2.2)) fun _ => by simp
  -- The one-body term is at most `sqSize`.
  --> half : HasIntegral (fun k => T (-(-k.1, k.2.1, k.2.2).1, (-k.1, k.2.1, k.2.2).2) * spinTrace 2 (fun k => T (-k.1, k.2)) (-k.1, k.2.1, k.2.2)) (∫ (x : Triple), T (-x.1, x.2) * spinTrace 2 (fun k => T (-k.1, k.2)) x)
  have strong := (half.add (half.comp fun k => (k.1, k.2.2, k.2.1))).le
    (h.decays_spinSquare.hasIntegral.const_mul 2) fun k => by
      --> k : Triple
      --> ⊢ T (-(-k.1, k.2.1, k.2.2).1, (-k.1, k.2.1, k.2.2).2) * spinTrace 2 (fun k => T (-k.1, k.2)) (-k.1, k.2.1, k.2.2) + T (-(-(k.1, k.2.2, k.2.1).1, (k.1, k.2.2, k.2.1).2.1, (k.1, k.2.2, k.2.1).2.2).1, (-(k.1, k.2.2, k.2.1).1, (k.1, k.2.2, k.2.1).2.1, (k.1, k.2.2, k.2.1).2.2).2) * spinTrace 2 (fun k => T (-k.1, k.2)) (-(k.1, k.2.2, k.2.1).1, (k.1, k.2.2, k.2.1).2.1, (k.1, k.2.2, k.2.1).2.2) ≤ 2 * spinSquare T k
      simp only [spinSquare, spinTrace, view, mirror, neg_neg]
      --> ⊢ T (k.1, k.2.1, k.2.2) * (2 * T (k.1, k.2.1, k.2.2) - T (k.1, k.2.2, k.2.1)) + T (k.1, k.2.2, k.2.1) * (2 * T (k.1, k.2.2, k.2.1) - T (k.1, k.2.1, k.2.2)) ≤ 2 * (4⁻¹ * ((T k + T (k.1, k.2.2, k.2.1)) ^ 2 + 3 * (T k - T (k.1, k.2.2, k.2.1)) ^ 2))
      linarith
  --> strong : (∫ (x : Triple), T (-x.1, x.2) * spinTrace 2 (fun k => T (-k.1, k.2)) x) + ∫ (x : Triple), T (-x.1, x.2) * spinTrace 2 (fun k => T (-k.1, k.2)) x ≤ 2 * ∫ (x : Triple), spinSquare T x
  simp only [mul_pow, mul_assoc, integral_const_mul, G.cumulant_const_mul] at positive
  --> positive : 0 ≤ (((-r) ^ 2 * ∫ (a : Space), d a ^ 2 * G.variance a) + …) + 2 * (-r * G.cumulant fun a b c d_1 => d a * T (-b, c, d_1)) + …
  unfold linear square sqSize
  --> ⊢ (2 * r * G.cumulant fun k₁ k₂ k₃ k₄ => d k₁ * T (-k₂, k₃, k₄)) ≤ … + ((∫ (k : Triple), spinSquare T k) + G.cumulant (products T))
  linarith

/-- Once it is symmetrised in the two electrons, the square of `T` is a combination of the Gram
kernels of its four views. -/
theorem products_add_swap (a b c d : Space) :
    products T a b c d + products T b a d c =
      2⁻¹ * (gramKernel (view T .singlet) a b c d + gramKernel (view T .triplet) a b c d) +
        (gramKernel (view T .charge) a (-c) d (-b) - gramKernel (view T .spin) a (-c) d (-b)) -
        2 * gramKernel (view T .spin) a (-d) c (-b) := by
  have sum {φ} (h : IsCubic φ) (r s r' s') : HasIntegral _ (overlap φ r s r' s') :=
    ((decays_column h.decays r s).mul (decays_column h.decays r' s')).hasIntegral
  -- The terms with an electron and a hole separate into charge and spin.
  --> sum : ∀ {φ : Triple → ℝ}, IsCubic φ → ∀ (r s r' s' : Space), HasIntegral (fun x => φ (x, r, s) * φ (x, r', s')) (overlap φ r s r' s')
  have one (a b c d) := ((h.decays_neg.productDensity 2).2 a b c d).trans <| HasIntegral.eq <|
    (sum h a b c d).comp_neg.add (((sum (h.view .charge) c (-a) b (-d)).sub
        (sum (h.view .spin) c (-a) b (-d))).const_mul 2⁻¹)
      |>.sub (sum (h.view .spin) d (-a) b (-c))
      |>.congr (fun _ => by simp only [productDensity, view]; ring) rfl
  -- The ladder separates into singlets and triplets.
  --> one : ∀ (a b c d : Space), channelProducts 2 (fun k => T (-k.1, k.2)) a b c d = overlap T a b c d + 2⁻¹ * (overlap (view T Channel.charge) c (-a) b (-d) - overlap (view T Channel.spin) c (-a) b (-d)) - overlap (view T Channel.spin) d (-a) b (-c)
  have pair (a b c d) :=
    ((sum (h.view .singlet) a b c d).add (sum (h.view .triplet) a b c d)).eq.symm.trans <|
      HasIntegral.eq <| (((sum h a b c d).add (sum h b a d c)).const_mul 2).congr
        (fun _ => by simp only [view, mirror]; ring) rfl
  --> pair : ∀ (a b c d : Space), overlap (view T Channel.singlet) a b c d + overlap (view T Channel.triplet) a b c d = 2 * (overlap T a b c d + overlap T b a d c)
  have even (i c d) := overlap_neg (h.view i).even (-c) a (-b) d
  --> even : ∀ (i : Channel) (c d : Space), overlap (view T i) (- -c) (-a) (- -b) (-d) = overlap (view T i) (-c) a (-b) d
  simp only [neg_neg] at even
  --> even : ∀ (i : Channel) (c d : Space), overlap (view T i) c (-a) b (-d) = overlap (view T i) (-c) a (-b) d
  simp only [products, one, gramKernel, even, overlap_comm _ a (-c) d, overlap_comm _ a (-d) c]
  linarith [pair a b c d, pair b a d c]

/-- The square of `T` has the same cumulant as `√δ` times the next operator, because the shares of
the momenta add up to the whole. -/
theorem cumulant_products (hδ : IsGap δ) :
    G.cumulant (products T) = G.cumulant (linear (fun k => √(δ k)) (nextCubic δ T)) := by
  -- It is enough to compare the sums over the four exchanges, point by point.
  refine mul_left_cancel₀ four_ne_zero ?_
  --> ⊢ 4 * G.cumulant (products T) = 4 * G.cumulant (linear (fun k => √(δ k)) (nextCubic δ T))
  rw [← G.cumulant_exchangeSum h.decays_neg.channelProducts,
    ← G.cumulant_exchangeSum
      ((converges_linear (h.nextCubic hδ).decays.converges (hδ.map (√·))).decays_apply 0)]
  --> ⊢ G.cumulant (exchangeSum (channelProducts 2 fun k => T (-k.1, k.2))) = G.cumulant (exchangeSum (linear (fun x => √(δ x)) (nextCubic δ T)))
  refine G.cumulant_congr fun a b c d e => ?_
  --> a b c d : Space;  e : a + b = c + d  ⊢ exchangeSum … a b c d = exchangeSum … a b c d
  have shell {a b c d : Space} (e : a + b = c + d) :
      -b + (c + d) = a ∧ c + (d + -b) = a ∧ d + (c + -b) = a := by
    and_intros <;> linear_combination (norm := abel) -e
  have e' : b + a = d + c := by rw [add_comm, e, add_comm]
  -- Those exchanges leave each Gram kernel as it is, and only move the shares.
  have pair (φ) := And.intro (gramKernel_swap φ a b c d) <| And.intro (gramKernel_comm φ a b c d) <|
    (gramKernel_swap ..).trans (gramKernel_comm φ a b c d)
  --> pair : ∀ (φ : Triple → ℝ), gramKernel φ b a d c = gramKernel φ a b c d ∧ gramKernel φ c d a b = gramKernel φ a b c d ∧ gramKernel φ d c b a = gramKernel φ a b c d
  have flip (i c d) :
      gramKernel (view T i) c (-a) b (-d) = gramKernel (view T i) a (-c) d (-b) := by
    rw [← gramKernel_neg (h.view i).even, neg_neg, neg_neg, gramKernel_swap]
  have even (o p) : share δ o (-p) = share δ o p := by rw [share, hδ.even, share]
  simp only [exchangeSum, h.products_add_swap, linear, nextCubic, piece, shell e, shell e.symm,
    shell e', shell e'.symm, neg_neg, pair, even, flip, gramKernel_comm _ _ (-a) b,
    gramKernel_comm _ a _ _ (-b)]
  have sum := hδ.sqrt_mul_share
  --> sum : ∀ (o p : Space), √(δ p) * share δ p o = 2 - √(δ o) * share δ o p  ⊢ (long)
  linear_combination (sum a d + sum b c) * gramKernel (view T .spin) a (-d) c (-b) -
    (sum a b + sum c d) *
      (gramKernel (view T .singlet) a b c d + gramKernel (view T .triplet) a b c d) / 4 -
    (sum a c + sum b d) *
      (gramKernel (view T .charge) a (-c) d (-b) - gramKernel (view T .spin) a (-c) d (-b)) / 2

/-- The next operator is bounded, and has no larger momenta. This crude fact ends the chain. -/
theorem abs_nextCubic_le (le : ∀ i, diagonal (view T i) ≤ plateau L M) (hM : 0 ≤ M) (k : Triple) :
    |nextCubic 1 T k| ≤ 3 * if ‖k‖ ≤ L then M else 0 := by
  have one (i p r s) (eq : ‖k‖ = ‖(p, r, s)‖ := by simp only [Prod.norm_def]; ac_rfl) :
      |piece 1 (view T i) (p, r, s)| ≤ if ‖k‖ ≤ L then M else 0 := by
    grw [piece, abs_mul, abs_gramKernel_le (h.view i).decays, le i _, le i _, eq]
    --> ⊢ |share 1 ((p, r, s).1 + ((p, r, s).2.1 + (p, r, s).2.2)) (p, r, s).1| * (√(plateau L M ((p, r, s).1 + ((p, r, s).2.1 + (p, r, s).2.2), -(p, r, s).1)) * √(plateau L M ((p, r, s).2.1, (p, r, s).2.2))) ≤ if ‖(p, r, s)‖ ≤ L then M else 0
    norm_num [plateau, share]
    --> ⊢ √(if ‖p + (r + s)‖ ≤ L ∧ ‖p‖ ≤ L then M else 0) * √(if ‖r‖ ≤ L ∧ ‖s‖ ≤ L then M else 0) ≤ if ‖p‖ ≤ L ∧ ‖r‖ ≤ L ∧ ‖s‖ ≤ L then M else 0
    split_ifs <;> simp_all
  grw [nextCubic, abs_sub, abs_add_le, abs_mul, abs_mul, abs_add_le, abs_sub, one _ _ _ _ rfl,
    one _ _ _ _ rfl, one _ k.2.1 k.2.2 k.1, one _ k.2.1 k.2.2 k.1, one _ k.2.2 k.2.1 k.1]
  --> ⊢ (|4⁻¹| * ((if ‖k‖ ≤ L then M else 0) + if ‖k‖ ≤ L then M else 0) + |2⁻¹| * ((if ‖k‖ ≤ L then M else 0) + if ‖k‖ ≤ L then M else 0) + if ‖k‖ ≤ L then M else 0) ≤ 3 * if ‖k‖ ≤ L then M else 0
  split_ifs <;> norm_num
  --> h✝ : ‖k‖ ≤ L  ⊢ 1 / 4 * (M + M) + 1 / 2 * (M + M) + M ≤ 3 * M
  linarith

end IsCubic

/-! ### The infinite chain -/

/-- There is a counterexample to `σ T ≤ A ∫ E n (1 - n) + B ‖T‖²`, with the margin `ε`. Its Gram
kernels are at most `E`, and their diagonals are at most `M` and vanish beyond the momentum `L`. -/
def Exceeds (A B L M ε : ℝ) : Prop :=
  ∃ T E, IsCubic T ∧ IsGap E ∧ (∀ i, GramLE (view T i) E) ∧
    (∀ i, diagonal (view T i) ≤ plateau L M) ∧
    A * (∫ k, E k * G.variance k) + B * sqSize T + ε ≤ square G T

theorem isGap_one : IsGap 1 := ⟨.const 1, fun _ => le_rfl, fun _ => rfl⟩

theorem IsGap.integral_nonneg (h : IsGap δ) : 0 ≤ ∫ k, δ k * G.variance k :=
  MeasureTheory.integral_nonneg fun k => mul_nonneg (h.pos k).le (G.variance_nonneg k)

/-- **One link.** The next operator breaks the bound with `A = 1.8` and `B = 11.4`, and by `2 r`
times as much. The hypothesis compares the coefficients of the two terms, where
`22.125 = 2 * 1.8 + 13 / 8 * 11.4`. For `r = 3` it allows these same `A` and `B`. -/
theorem Exceeds.next (h : Exceeds G A B L M ε) (r : ℝ)
    (hr : 0 ≤ r ∧ r ^ 2 + 1.8 ≤ 2 * r * A ∧ r ^ 2 + r + 22.125 ≤ r * B := by norm_num) :
    Exceeds G 1.8 11.4 L (35 / 6 * M) (2 * r * ε) := by
  obtain ⟨T, E, h, hE, bounded, le, exceeds⟩ := h
  --> T : Triple → ℝ;  E : Space → ℝ;  h : IsCubic T;  hE : IsGap E
  --> bounded : ∀ (i : Channel), GramLE (view T i) E
  --> le : ∀ (i : Channel), diagonal (view T i) ≤ plateau L M
  --> exceeds : (A * ∫ (k : Space), E k * G.variance k) + B * sqSize T + ε ≤ square G T
  have load : IsLoad (holeLoad T) := h.isLoad ..
  -- Raise the gap by a multiple of the load. As `n (1 - n) ≤ 1 / 4`, the norm pays for that.
  have gap (c : ℝ) (hc : 0 ≤ c) : IsGap fun k => E k + c * marginal (holeLoad T) k := by
    obtain ⟨measurable, _, small⟩ := (load.decays.integral.const_mul c).isMultiplier
    --> measurable : Measurable fun x => c * ∫ (p : Space), holeLoad T (x, p)
    --> small : ∀ (x : Space), |c * ∫ (p : Space), holeLoad T (x, p)| ≤ w✝
    obtain ⟨_, finite⟩ := hE.bounded
    --> small : ∀ (x : Space), |c * ∫ (p : Space), holeLoad T (x, p)| ≤ w✝¹
    --> finite : ∀ (x : Space), |E x| ≤ w✝
    refine ⟨⟨hE.measurable.add measurable, _,
        fun k => (abs_add_le ..).trans (add_le_add (finite k) (small k))⟩,
      fun k => le_add_of_le_of_nonneg (hE.one_le k) (mul_nonneg hc (load.marginal_nonneg k)),
      fun k => ?_⟩
    --> k : Space  ⊢ E (-k) + c * marginal (holeLoad T) (-k) = E k + c * marginal (holeLoad T) k
    simp only [hE.even, ← (load.column k 0).eq, add_zero, load.symm _ (-k)]
    --> ⊢ E k + c * marginal (holeLoad T) (-k) = E k + c * ∫ (x : Space), holeLoad T (-k, x)
    rfl
  have cost (c : ℝ) (hc : 0 ≤ c) := (hasIntegral_mul_variance G (gap c hc).1).le
    ((hasIntegral_mul_variance G hE.1).add (load.hasIntegral_marginal.const_mul (c / 4)))
    fun k => by
      --> c : ℝ;  hc : 0 ≤ c;  k : Space
      --> ⊢ (E k + c * marginal (holeLoad T) k) * G.variance k ≤ E k * G.variance k + c / 4 * marginal (holeLoad T) k
      have := load.marginal_nonneg k
      --> this : 0 ≤ marginal (holeLoad T) k
      unfold Gas.variance
      --> ⊢ (E k + c * marginal (holeLoad T) k) * (G.n k * (1 - G.n k)) ≤ E k * (G.n k * (1 - G.n k)) + c / 4 * marginal (holeLoad T) k
      linear_combination c * marginal (holeLoad T) k * sq_nonneg (G.n k - 1 / 2)
  -- Four times the load shares the Gram kernels, and eight times bounds the next operator.
  --> cost : ∀ (c : ℝ), 0 ≤ c → ∫ (k : Space), (E k + c * marginal (holeLoad T) k) * G.variance k ≤ (∫ (k : Space), E k * G.variance k) + c / 4 * ∫ (k : Space × Space), holeLoad T k
  have hδ := gap 4 (by simp)
  --> hδ : IsGap fun k => E k + 4 * marginal (holeLoad T) k
  have hole : Affords E _ (holeLoad T) := ⟨load, hE, hδ, by simp⟩
  --> hole : Affords E (fun k => E k + 4 * marginal (holeLoad T) k) (holeLoad T)
  choose g which near using h.exists_isNear hole
  --> g : Channel → Space × Space → ℝ;  which : ∀ (i : Channel), g i = holeLoad T ∨ g i = pairLoad T
  --> near : ∀ (i : Channel), IsNear E (fun k => E k + 4 * marginal (holeLoad T) k) (holeLoad T) (g i) (view (nextCubic (fun k => E k + 4 * marginal (holeLoad T) k) T) i) (piece (fun k => E k + 4 * marginal (holeLoad T) k) (view T i))
  refine ⟨_, _, h.nextCubic hδ, gap 8 (by simp), fun i => ?_,
    fun i => (near i).diagonal_le (bounded i) (le i) (load_le le _ _) ?_, ?_⟩
  --> i : Channel
  --> ⊢ GramLE (view (nextCubic (fun k => E k + 4 * marginal (holeLoad T) k) T) i) fun k => E k + 8 * marginal (holeLoad T) k
  · convert (near i).gramLE (bounded i) using 2
    --> x✝ : Space  ⊢ E x✝ + 8 * marginal (holeLoad T) x✝ = 2 * (E x✝ + 4 * marginal (holeLoad T) x✝) - E x✝
    ring
  --> i : Channel  ⊢ g i ≤ plateau L (2 * M)
  · obtain eq | eq := which i <;> rw [eq] <;> exact load_le le _ _
  -- By `T2`, the cumulant in the old square is bounded by the new square.
  --> ⊢ (1.8 * ∫ (k : Space), (E k + 8 * marginal (holeLoad T) k) * G.variance k) + 11.4 * sqSize (nextCubic (fun k => E k + 4 * marginal (holeLoad T) k) T) + 2 * r * ε ≤ square G (nextCubic (fun k => E k + 4 * marginal (holeLoad T) k) T)
  have T2 := (h.nextCubic hδ).T2 G (hδ.map (√·)) r
  --> T2 : 2 * r * G.cumulant (linear (fun x => √(E x + 4 * marginal (holeLoad T) x)) (nextCubic (fun k => E k + 4 * marginal (holeLoad T) k) T)) ≤ (r ^ 2 * ∫ (k : Space), √(E k + 4 * marginal (holeLoad T) k) ^ 2 * G.variance k) + square G (nextCubic (fun k => E k + 4 * marginal (holeLoad T) k) T)
  simp only [← h.cumulant_products G hδ, sq_sqrt (hδ.pos _).le, h.integral_load] at T2 cost
  --> T2 : 2 * r * G.cumulant (products T) ≤ (r ^ 2 * ∫ (k : Space), (E k + 4 * marginal (holeLoad T) k) * G.variance k) + …
  --> cost : ∀ (c : ℝ), 0 ≤ c → … ≤ (∫ (k : Space), E k * G.variance k) + c / 4 * (2 * sqSize T)
  rw [square] at exceeds
  --> exceeds : (A * ∫ (k : Space), E k * G.variance k) + B * sqSize T + ε ≤ sqSize T + G.cumulant (products T)
  linear_combination T2 + 2 * mul_le_mul_of_nonneg_left exceeds hr.1 + r ^ 2 * cost 4 (by simp) +
    1.8 * cost 8 (by simp) + 11.4 * h.sqSize_nextCubic_le hole bounded +
    mul_le_mul_of_nonneg_right hr.2.1 (hE.integral_nonneg G) +
    2 * mul_le_mul_of_nonneg_right hr.2.2 (sqSize_nonneg T)

/-- The bound that reproduces itself has no counterexample, since a continuous cumulant can't
outgrow its kernels. -/
theorem Exceeds.nonpos (h : Exceeds G 1.8 11.4 L M ε) (hM : 0 ≤ M) : ε ≤ 0 := by
  have chain (n : ℕ) : Exceeds G 1.8 11.4 L ((35 / 6) ^ n * M) (6 ^ n * ε) := by
    induction n with
    --> ⊢ Exceeds G 1.8 11.4 L ((35 / 6) ^ 0 * M) (6 ^ 0 * ε)
    | zero => simpa
    --> ih : Exceeds G 1.8 11.4 L ((35 / 6) ^ n * M) (6 ^ n * ε)
    --> ⊢ Exceeds G 1.8 11.4 L ((35 / 6) ^ (n + 1) * M) (6 ^ (n + 1) * ε)
    | succ n ih => convert ih.next G 3 using 1 <;> ring
  -- Divided by `6 ^ n`, the kernels tend to 0, although their cumulants stay above `ε`.
  choose T E h hE _ le exceeds using chain
  --> T : ℕ → Triple → ℝ;  E : ℕ → Space → ℝ;  h : ∀ (n : ℕ), IsCubic (T n);  hE : ∀ (n : ℕ), IsGap (E n)
  --> h✝ : ∀ (n : ℕ) (i : Channel), GramLE (view (T n) i) (E n)
  --> le : ∀ (n : ℕ) (i : Channel), diagonal (view (T n) i) ≤ plateau L ((35 / 6) ^ n * M)
  --> exceeds : ∀ (n : ℕ), (1.8 * ∫ (k : Space), E n k * G.variance k) + 11.4 * sqSize (T n) + 6 ^ n * ε ≤ square G (T n)
  have small (n k) : |(6 ^ n)⁻¹ * Chain.nextCubic 1 (T n) k| ≤
      (35 / 36) ^ n * (3 * if ‖k‖ ≤ L then M else 0) := by
    grw [abs_mul, (h n).abs_nextCubic_le (le n) (by positivity),
      show (35 / 36 : ℝ) = 6⁻¹ * (35 / 6) by norm_num, mul_pow]
    --> ⊢ |(6 ^ n)⁻¹| * (3 * if ‖k‖ ≤ L then (35 / 6) ^ n * M else 0) ≤ 6⁻¹ ^ n * (35 / 6) ^ n * (3 * if ‖k‖ ≤ L then M else 0)
    simp [mul_assoc, mul_left_comm]
  have limit : Converges (fun n k => (6 ^ n)⁻¹ * Chain.nextCubic 1 (T n) k) fun _ => 0 :=
    ⟨fun n => ((h n).nextCubic isGap_one).decays.measurable.const_mul _,
      ⟨3 * M * exp L, by positivity, 1, one_pos, fun n k => by
        --> n : ℕ;  k : Triple  ⊢ |(6 ^ n)⁻¹ * nextCubic 1 (T n) k| ≤ 3 * M * rexp L * rexp (-1 * ‖k‖)
        grw [small, pow_le_one₀ (by norm_num) (by norm_num), le_abs_self (1 * _)]
        --> ⊢ |1 * (3 * if ‖k‖ ≤ L then M else 0)| ≤ 3 * M * rexp L * rexp (-1 * ‖k‖)
        apply abs_le_exp_of_support <;> split_ifs <;> simp [abs_of_nonneg, *]⟩,
      fun k => squeeze_zero_norm (small · k) <| by
        --> k : Triple  ⊢ Tendsto (fun x => (35 / 36) ^ x * (3 * if ‖k‖ ≤ L then M else 0)) atTop (nhds 0)
        simpa only [zero_mul] using (tendsto_pow_atTop_nhds_zero_of_lt_one (r := (35 / 36 : ℝ))
          (by norm_num) (by norm_num)).mul_const (3 * if ‖k‖ ≤ L then M else 0)⟩
  --> limit : Converges (fun n k => (6 ^ n)⁻¹ * nextCubic 1 (T n) k) fun x => 0
  refine (ge_of_tendsto' (G.tendsto_cumulant (converges_linear limit (isGap_one.map (√·))))
    fun n => ?_).trans_eq
    (by simpa using cumulant_linear_mul G _ 0 0)
  --> n : ℕ  ⊢ ε ≤ G.cumulant (linear (fun x => √(1 x)) fun k => (6 ^ n)⁻¹ * nextCubic 1 (T n) k)
  rw [cumulant_linear_mul, ← (h n).cumulant_products G isGap_one, le_inv_mul_iff₀ (by positivity)]
  --> ⊢ 6 ^ n * ε ≤ G.cumulant (products (T n))
  linarith [exceeds n, square.eq_1 G (T n), sqSize_nonneg (T n), (hE n).integral_nonneg G]

/-! ### The first link -/

/-- An operator is at most its Hilbert–Schmidt norm, at each transfer. This starts the chain. -/
theorem gramLE_one (h : Decays φ) (le : ∀ Q, ∫ k : Space × Space, φ (k.1, k.2, Q - k.2) ^ 2 ≤ 1) :
    GramLE φ 1 := by
  refine ⟨h, fun Q f hf => ?_⟩
  --> Q : Space;  f : Space → ℝ;  hf : Decays f
  --> ⊢ (∫ (p : Space), act φ Q f p ^ 2) + ∫ (p : Space), act (mirror φ) Q f p ^ 2 ≤ ∫ (r : Space), (1 r + 1 (Q - r)) * f r ^ 2
  have half {φ} (h : Decays φ) := (decays_act h hf Q).sq.hasIntegral.le
    ((decays_transfer h Q).sq.integral.hasIntegral.mul_const (∫ r, f r ^ 2)) fun p => by
      --> h✝ : Decays φ✝;  le : ∀ (Q : Space), ∫ (k : Space × Space), φ✝ (k.1, k.2, Q - k.2) ^ 2 ≤ 1;  p : Space
      --> ⊢ act φ Q f p ^ 2 ≤ (∫ (p_1 : Space), φ ((p, p_1).1, (p, p_1).2, Q - (p, p_1).2) ^ 2) * ∫ (r : Space), f r ^ 2
      grw [← sq_abs, act, ((decays_transfer h Q).slice p).abs_integral_le hf, mul_pow, l2Norm_sq,
        l2Norm_sq]
  --> half : ∀ {φ : Triple → ℝ}, Decays φ → ∫ (x : Space), act φ Q f x ^ 2 ≤ (∫ (x : Space) (p : Space), φ ((x, p).1, (x, p).2, Q - (x, p).2) ^ 2) * ∫ (r : Space), f r ^ 2
  have same (p) := integral_sub_left_eq_self (fun r => φ (p, r, Q - r) ^ 2) volume Q
  --> same : ∀ (p : Space), ∫ (x : Space), φ (p, Q - x, Q - (Q - x)) ^ 2 = ∫ (x : Space), φ (p, x, Q - x) ^ 2
  grw [half h, half (decays_mirror h)]
  --> ⊢ ((∫ (x : Space) (p : Space), φ ((x, p).1, (x, p).2, Q - (x, p).2) ^ 2) * ∫ (r : Space), f r ^ 2) + (∫ (x : Space) (p : Space), mirror φ ((x, p).1, (x, p).2, Q - (x, p).2) ^ 2) * ∫ (r : Space), f r ^ 2 ≤ …
  simp only [sub_sub_cancel] at same
  --> same : ∀ (p : Space), ∫ (x : Space), φ (p, Q - x, x) ^ 2 = ∫ (x : Space), φ (p, x, Q - x) ^ 2
  simp only [same, Pi.one_apply, integral_const_mul]
  --> ⊢ ((∫ (x : Space) (p : Space), φ (x, p, Q - p) ^ 2) * ∫ (r : Space), f r ^ 2) + (∫ (x : Space) (x_1 : Space), φ (x, x_1, Q - x_1) ^ 2) * ∫ (r : Space), f r ^ 2 ≤ (1 + 1) * ∫ (r : Space), f r ^ 2
  grw [← (decays_transfer h Q).sq.integral_prod, le, add_mul]

/-- The chain, for an operator that has a bounded support and a norm of at most 1 at each transfer.
The constants come from a first link with `r = 2`. -/
theorem IsCubic.square_le (h : IsCubic T) (support : ∀ i k, L < ‖k‖ → view T i k = 0)
    (le : ∀ i Q, ∫ k : Space × Space, view T i (k.1, k.2, Q - k.2) ^ 2 ≤ 1) :
    square G T ≤ 1.45 * (∫ k, G.variance k) + 14.1 * sqSize T := by
  choose M small using fun i => (decays_diagonal (h.view i).decays).bounded
  --> M : Channel → ℝ;  small : ∀ (i : Channel) (x : Space × Space), |diagonal (view T i) x| ≤ M i
  suffices h : Exceeds G 1.45 14.1 L (0 ⊔ M .singlet ⊔ M .triplet ⊔ M .charge ⊔ M .spin) _ from
    sub_nonpos.1 (nonpos_of_mul_nonpos_right ((h.next G 2).nonpos G (by positivity)) (by simp))
  --> ⊢ Exceeds G 1.45 14.1 L (max (max (max (max 0 (M Channel.singlet)) (M Channel.triplet)) (M Channel.charge)) (M Channel.spin)) (square G T - (… + 14.1 * sqSize T))
  refine ⟨T, 1, h, isGap_one, fun i => gramLE_one (h.view i).decays (le i), fun i (r, s) => ?_,
    by simp⟩
  --> i : Channel;  x✝ : Space × Space;  r s : Space  ⊢ diagonal (view T i) (r, s) ≤ plateau L … (r, s)
  unfold plateau
  --> ⊢ diagonal (view T i) (r, s) ≤ if ‖(r, s).1‖ ≤ L ∧ ‖(r, s).2‖ ≤ L then max … (M Channel.spin) else 0
  split_ifs with near
  --> near : ‖(r, s).1‖ ≤ L ∧ ‖(r, s).2‖ ≤ L  ⊢ diagonal (view T i) (r, s) ≤ …
  · exact (le_of_abs_le (small ..)).trans (by cases i <;> simp)
  --> near : ¬(‖(r, s).1‖ ≤ L ∧ ‖(r, s).2‖ ≤ L)  ⊢ diagonal (view T i) (r, s) ≤ 0
  · obtain far | far := (not_and_or.1 near).imp not_le.1 not_le.1 <;>
      simp [diagonal_eq, support, far]

/-- **Small kernels have small cumulants.** Here `y` bounds the Hilbert-Schmidt norm of `T` at any
one transfer of any channel. -/
theorem IsCubic.cumulant_le (h : IsCubic T) (hd : IsMultiplier d) {y : ℝ} (hy : 0 < y)
    (le : ∀ i Q, ∫ k : Space × Space, view T i (k.1, k.2, Q - k.2) ^ 2 ≤ y ^ 2) :
    2 * G.cumulant (linear d T) ≤
      (∫ k, d k ^ 2 * G.variance k) + 1.45 * y ^ 2 * (∫ k, G.variance k) + 14.1 * sqSize T := by
  -- We cut off the large momenta, and divide by `y`. Then the chain bounds the square in T2.
  have limit := h.decays.converges_cutoff (‖·‖)
  --> limit : Converges (fun m x => if ‖x‖ ≤ ↑m then T x else 0) T
  refine le_of_tendsto' ((G.tendsto_cumulant (converges_linear limit hd)).const_mul 2) fun m => ?_
  --> m : ℕ  ⊢ 2 * G.cumulant (linear d fun x => if ‖x‖ ≤ ↑m then T x else 0) ≤ …
  let S (k : Triple) := y⁻¹ * if ‖k‖ ≤ m then T k else 0
  have cubic : IsCubic S := ⟨(limit.decays_apply m).const_mul _, fun k => by simp [S, h.even k]⟩
  have eq (i k) : view S i k = if ‖k‖ ≤ m then y⁻¹ * view T i k else 0 := by
    cases i <;> simp only [view, mirror, S, Prod.norm_def, max_le_iff] <;> grind only
  have less (i k) : view S i k ^ 2 ≤ y⁻¹ ^ 2 * view T i k ^ 2 := by
    rw [eq, ← mul_pow]
    --> ⊢ (if ‖k‖ ≤ ↑m then y⁻¹ * view T i k else 0) ^ 2 ≤ (y⁻¹ * view T i k) ^ 2
    split_ifs <;> simp [sq_nonneg]
  have trade := cubic.T2 G hd y⁻¹
  --> trade : 2 * y⁻¹ * G.cumulant (linear d S) ≤ (y⁻¹ ^ 2 * ∫ (k : Space), d k ^ 2 * G.variance k) + square G S
  grw [cumulant_linear_mul,
    cubic.square_le G (L := m) (fun i k far => by simp [eq, far.not_ge]) fun i Q => ?_, sqSize,
    cubic.decays_spinSquare.hasIntegral.le (h.decays_spinSquare.hasIntegral.const_mul (y⁻¹ ^ 2))
      fun k => ?_, ← sqSize] at trade
  --> trade : 2 * y⁻¹ * (y⁻¹ * G.cumulant (linear d fun k => if ‖k‖ ≤ ↑m then T k else 0)) ≤ … + ((1.45 * ∫ (k : Space), G.variance k) + 14.1 * (y⁻¹ ^ 2 * sqSize T))
  · field_simp at trade
    --> trade : 2 * … ≤ (∫ (k : Space), d k ^ 2 * G.variance k) + ((y ^ 2 * 1.45 * ∫ (k : Space), G.variance k) + 14.1 * sqSize T)
    linarith
  --> trade : 2 * y⁻¹ * (y⁻¹ * G.cumulant (linear d fun k => if ‖k‖ ≤ ↑m then T k else 0)) ≤ … + ((1.45 * ∫ (k : Space), G.variance k) + 14.1 * ∫ (k : Triple), spinSquare S k)
  --> k : Triple  ⊢ spinSquare S k ≤ y⁻¹ ^ 2 * spinSquare T k
  · unfold spinSquare
    --> ⊢ 4⁻¹ * (view S Channel.singlet k ^ 2 + 3 * view S Channel.triplet k ^ 2) ≤ y⁻¹ ^ 2 * (4⁻¹ * (view T Channel.singlet k ^ 2 + 3 * view T Channel.triplet k ^ 2))
    linarith [less .singlet k, less .triplet k]
  --> trade : 2 * y⁻¹ * (y⁻¹ * G.cumulant (linear d fun k => if ‖k‖ ≤ ↑m then T k else 0)) ≤ …;  i : Channel
  --> Q : Space  ⊢ ∫ (k : Space × Space), view S i (k.1, k.2, Q - k.2) ^ 2 ≤ 1
  · grw [(decays_transfer (cubic.view i).decays Q).sq.hasIntegral.le
      ((decays_transfer (h.view i).decays Q).sq.hasIntegral.const_mul _) fun _ => less .., le]
    --> ⊢ y⁻¹ ^ 2 * y ^ 2 ≤ 1
    simp [hy.ne']

end Jellium.Chain

end

end Jellium.Lower.Chain.Main

section Jellium.Lower.Parquet.Indices

/-!
# Names for the claims about a tail

At each node, the data claim five bounds on the tail of each channel. These are their kinds in
`lo_claim`, and in the totals over all nodes. Each name is only a notation for a numeral.
-/

namespace Jellium.Parquet

/-- The norm of the tail. -/
scoped notation "claimNorm" => 0

/-- Its part in the norm at any one value of the last transfer. -/
scoped notation "claimLast" => 1

/-- Its part in the norm at any one value of the middle transfer. -/
scoped notation "claimMiddle" => 2

/-- The norm of its forward scattering. -/
scoped notation "claimForward" => 3

/-- Its overlap with the guessed occupations. -/
scoped notation "claimOverlap" => 4

end Jellium.Parquet

end Jellium.Lower.Parquet.Indices

section Jellium.Lower.Parquet.Sizes

/-!
# The sizes of the tails

The *size* of a kernel is its norm in `L²`. To bound the mean of a kernel, `Tails` needs its size at
each transfer of all three channels (`HasSizes`). It also needs that of the *forward scattering*,
which acts on the occupations, after we have added a *tilt*: a multiple of the projection on a guess
at those occupations.

Here we get these sizes for the sum of the tails, from what we know about each in its own channel
(`IsTail`).
-/

open MeasureTheory Real Jellium.Oscillator
open scoped Shortcuts

noncomputable section

namespace Jellium.Parquet

variable {f : Triple → ℝ} {g : Space × Space → ℝ} {n : ℝ → ℝ} {y l φ a t : ℝ}

/-- The kernel with its part that is odd under exchange multiplied by `r`. That part belongs to the
three triplets, so `r = √3` gives the norm summed over spins. -/
def blend (r : ℝ) (f : Triple → ℝ) (x : Triple) : ℝ :=
  (1 + r) / 2 * f x + (1 - r) / 2 * f (x.1, x.2.2, x.2.1)

/-- The kernel of the projection on a guess. It is the product of the occupations `n (2 k²)` of two
electrons, as a function of the sum and the difference of their momenta. -/
def twins (n : ℝ → ℝ) (k : Space × Space) : ℝ := n (‖k.1 + k.2‖ ^ 2 / 2) * n (‖k.1 - k.2‖ ^ 2 / 2)

/-- A kernel has the size `y` at each transfer of each channel, and `l` in all. -/
structure HasSizes (f : Triple → ℝ) (y l : ℝ) : Prop extends IsScalar f where
  /-- The size for singlet pairs of the total momentum `Q`. -/
  singlet Q : L2NormLE (fun k => f (Q, k) + f (Q, k.2, k.1)) y
  /-- The size for triplet pairs of the total momentum `Q`. -/
  triplet Q : L2NormLE (fun k => f (Q, k) - f (Q, k.2, k.1)) y
  /-- The size for waves of charge with the momentum `Q`. -/
  charge Q : L2NormLE (fun k : Space × Space => 2 * f (k.1, Q, k.2) - f (k.1, k.2, Q)) y
  /-- The size for waves of spin with the momentum `Q`. -/
  spin Q : L2NormLE (fun k : Space × Space => f (k.1, k.2, Q)) y
  /-- The size over all transfers and spins. -/
  total : L2NormLE (blend √3 f) l

/-- What we know about the tail of one channel, whose odd part occurs with `r` spins. -/
structure IsTail (f : Triple → ℝ) (r : ℝ) (n : ℝ → ℝ) (tilt peak : ℝ) (norm : ℕ → ℝ) : Prop
    extends IsScalar f where
  /-- The size at each transfer of its own channel. -/
  own Q : L2NormLE (fun k => blend √r f (Q, k)) peak
  /-- The size over all transfers. -/
  total : L2NormLE (blend √r f) (norm claimNorm)
  /-- The size at each value of the last transfer. -/
  last Q : L2NormLE (fun k : Space × Space => blend r f (k.1, k.2, Q)) (norm claimLast)
  /-- The size at each value of the middle transfer. Changing the sign of `r` swaps it with the
  last. -/
  middle Q : L2NormLE (fun k : Space × Space => blend (-r) f (k.1, k.2, Q)) (norm claimMiddle)
  /-- The size where the last transfer is zero, after a tilt. -/
  forward : L2NormLE (fun k => blend r f (k.1, k.2, 0) + tilt * twins n k) (norm claimForward)

protected theorem IsScalar.blend (h : IsScalar f) (r : ℝ) : IsScalar (blend r f) :=
  (h.const_mul _).add (h.swap₁₂.const_mul _)

theorem IsTail.const_mul {N : ℕ → ℝ} (h : IsTail f l n t y N) (ha : 0 ≤ a) :
    IsTail (a * f ·) l n (a * t) (a * y) (a * N ·) := by
  have eq (r) : blend r (a * f ·) = (a * blend r f ·) := by grind only [blend]
  constructor <;> try simp only [eq, mul_assoc, ← mul_add]
  --> ⊢ IsScalar fun x => a * f x
  exacts [h.1.const_mul a, (h.own · |>.const_mul a), h.total.const_mul a, (h.last · |>.const_mul a),
    (h.middle · |>.const_mul a), h.forward.const_mul a]

/-- With `r = √3`, the square of a blend counts the spins. -/
theorem blend_sq_add (f : Triple → ℝ) (x y z : Space) :
    blend √3 f (x, y, z) ^ 2 + blend √3 f (x, z, y) ^ 2 =
      ((f (x, y, z) + f (x, z, y)) ^ 2 + 3 * (f (x, y, z) - f (x, z, y)) ^ 2) / 2 := by
  unfold blend
  --> ⊢ ((1 + √3) / 2 * f (x, y, z) + (1 - √3) / 2 * f ((x, y, z).1, (x, y, z).2.2, (x, y, z).2.1)) ^ 2 + ((1 + √3) / 2 * f (x, z, y) + (1 - √3) / 2 * f ((x, z, y).1, (x, z, y).2.2, (x, z, y).2.1)) ^ 2 = …
  linear_combination (f (x, y, z) - f (x, z, y)) ^ 2 / 2 * sq_sqrt zero_le_three

theorem twins_swap (n : ℝ → ℝ) (p q : Space) : twins n (q, p) = twins n (p, q) := by
  rw [twins, add_comm, norm_sub_rev, twins]

/-! ### Changes of variables -/

theorem _root_.Jellium.L2NormLE.comp (h : L2NormLE f l) (L : Triple → Triple)
    (inv : L.Involutive := by exact fun _ => rfl) (hL : IsSubstitution L := by substitution) :
    L2NormLE (fun k => f (L k)) l :=
  ⟨h.1.comp L hL, (congrArg _ (h.1.sq.hasIntegral.comp L inv hL).eq).trans_le h.2⟩

theorem _root_.Jellium.L2NormLE.swap (h : L2NormLE g l) :
    L2NormLE (fun k : _ × _ => g (k.2, k.1)) l :=
  ⟨h.1.swap, (congrArg _ (integral_prod_swap (g · ^ 2))).trans_le h.2⟩

/-- The sum and the difference of two momenta as variables. -/
theorem _root_.Jellium.HasIntegral.add_sub (h : HasIntegral g a) (Q : Space) :
    HasIntegral (fun k : Space × Space => g (k.1 + k.2, k.1 - k.2 + Q)) (a / (√2 ^ 3) ^ 2) := by
  refine HasIntegral.congr
    ⟨(measurePreserving_mix half_add_half).integrable_comp_of_integrable
        ((h.integrable.comp_add_right (0, Q)).comp_smul (R := √2) (by simp)),
      integral_mix half_add_half fun k => g (√2 • k + (0, Q))⟩
    (by simp [mix, smul_sub]) ?_
  --> ⊢ a / (√2 ^ 3) ^ 2 = ∫ (x : Space × Space), g (√2 • x + (0, Q))
  rw [Measure.integral_comp_smul_of_nonneg _ (fun k => g (k + (0, Q))) _ (hR := by simp),
    integral_add_right_eq_self, h.eq]
  --> ⊢ a / (√2 ^ 3) ^ 2 = (√2 ^ Module.finrank ℝ (Space × Space))⁻¹ • a
  simp [← pow_mul, div_eq_inv_mul]

/-- A kernel as a cubic operator. -/
def toCubic (f : Triple → ℝ) (k : Triple) : ℝ := f (k.2.1 + k.2.2, k.1 + k.2.2, k.1 + k.2.1)

theorem decays_toCubic (hf : Decays f) : Decays (toCubic f) :=
  ((isKernel_ofTransfers hf).comp fun k : Triple => (-k.1, k.2.1, k.2.2)).congr
    fun k => by simp only [onShell_ofTransfers, toCubic, sub_neg_eq_add, add_comm k.1]

/-- The Jacobian between three momenta and the three transfers. -/
theorem hasIntegral_toCubic (hf : Decays f) : HasIntegral (toCubic f) ((∫ x, f x) / 2 ^ 3) := by
  let L (k : Triple) : Triple := (k.2.1 + k.2.2 - k.1, k.2.2, k.2.1)
  have hL : IsSubstitution L := by unfold L; /-> ⊢ IsSubstitution fun k => (k.2.1 + k.2.2 - k.1, k.2.2, k.2.1) -/ substitution
  refine ⟨(decays_toCubic hf).integrable, ?_⟩
  --> ⊢ ∫ (x : Triple), toCubic f x = (∫ (x : Triple), f x) / 2 ^ 3
  rw [← (hf.hasIntegral.comp L (fun _ => by simp [L, add_comm]) hL).eq,
    (decays_toCubic hf).iterated.eq, (hf.comp L hL).iterated.eq,
    ← integral_smul_space _ zero_le_two]
  --> ⊢ ∫ (a : Space) (b : Space) (c : Space), toCubic f (a, b, c) = ∫ (x : Space) (b : Space) (c : Space), f (L (2 • x, b, c))
  refine congrArg _ (funext fun k => .trans ?_ (integral_add_left_eq_self _ k))
  --> k : Space
  --> ⊢ ∫ (b : Space) (c : Space), toCubic f (k, b, c) = ∫ (x : Space), ∫ (c : Space), f (L (2 • k, k + x, c)) ∂volume
  refine congrArg _ (funext fun p => .trans ?_ (integral_add_left_eq_self _ k))
  --> p : Space  ⊢ ∫ (c : Space), toCubic f (k, p, c) = ∫ (x : Space), f (L (2 • k, k + p, k + x)) ∂volume
  simp only [toCubic, L]
  --> ⊢ ∫ (c : Space), f (p + c, k + c, k + p) = ∫ (x : Space), f (k + p + (k + x) - 2 • k, k + x, k + p) ∂volume
  congr! 4
  --> ⊢ p + x✝ = k + p + (k + x✝) - 2 • k
  module

/-! ### From one channel to all three -/

variable {ν F : ℝ} (G : Gas ν F) {S : ℕ → Triple → ℝ}

/-- If all spins are equal, then the tail of charge counts twice, and that of spin not at all. -/
def tailFactor (ν : ℝ) (c : ℕ) : ℝ := if c = 1 then 2 / ν else if c = 2 then ν - 1 else 1

/-- With the factors `tailFactor`, we can always add the tails as for two spins. -/
theorem mean_parquet_two (h : ∀ c, IsScalar (S c)) :
    mean G (parquet ν 1 S) = mean G (parquet 2 1 fun c x => tailFactor ν c * S c x) := by
  obtain rfl | rfl := G.spins.symm
  --> G : Gas 2 F  ⊢ mean G (parquet 2 1 S) = mean G (parquet 2 1 fun c x => tailFactor 2 c * S c x)
  · norm_num [tailFactor]
  --> G : Gas 1 F  ⊢ mean G (parquet 1 1 S) = mean G (parquet 2 1 fun c x => tailFactor 1 c * S c x)
  have spin := (h 2).swap₀₁
  --> spin : IsScalar fun x => S 2 (x.2.1, x.1, x.2.2)
  have zero := (mean_add G spin.swap₁₂ spin).trans
    (add_eq_zero_iff_eq_neg.2 (G.Γ_exchange rfl (isKernel_ofTransfers spin.decays)))
  --> zero : (mean G fun x => S 2 ((x.1, x.2.2, x.2.1).2.1, (x.1, x.2.2, x.2.1).1, (x.1, x.2.2, x.2.1).2.2) + S 2 (x.2.1, x.1, x.2.2)) = 0
  rw [← add_zero (mean ..), ← zero, ← mean_add G (isScalar_parquet h) (spin.swap₁₂.add spin)]
  --> ⊢ (mean G fun x => parquet 1 1 S x + (S 2 ((x.1, x.2.2, x.2.1).2.1, (x.1, x.2.2, x.2.1).1, (x.1, x.2.2, x.2.1).2.2) + S 2 (x.2.1, x.1, x.2.2))) = …
  exact congrArg _ (funext fun _ => by simp [parquet, tailFactor]; /-> x✝ : Triple  ⊢ S 0 (x✝.1, x✝.2.2, x✝.2.1) + (S 1 (x✝.2.1, x✝.1, x✝.2.2) - S 2 (x✝.2.1, x✝.1, x✝.2.2)) - S 2 (x✝.2.2, x✝.1, x✝.2.1) + (S 2 (x✝.2.2, x✝.1, x✝.2.1) + S 2 (x✝.2.1, x✝.1, x✝.2.2)) = S 0 (x✝.1, x✝.2.2, x✝.2.1) + S 1 (x✝.2.1, x✝.1, x✝.2.2) -/ ring)

variable {tilt peak : ℕ → ℝ} {N : ℕ → ℕ → ℝ}
  (h : ∀ c < 3, IsTail (S c) (if c = 0 then 3 else 1) n (tilt c) (peak c) (N c))
include h

theorem isTail_cases :
    IsTail (S 0) 3 n (tilt 0) (peak 0) (N 0) ∧
    IsTail (S 1) 1 n (tilt 1) (peak 1) (N 1) ∧ IsTail (S 2) 1 n (tilt 2) (peak 2) (N 2) :=
  ⟨h 0 (by simp), h 1 (by simp), h 2 (by simp)⟩

/-- The norm of all the tails together, summed over the spins. Those of charge and spin add in
quadrature. -/
theorem l2NormLE_parquet :
    L2NormLE (blend √3 (parquet 2 1 S)) (N 0 0 + √(N 1 0 ^ 2 + 3 * N 2 0 ^ 2)) := by
  have ⟨P, C, T⟩ := isTail_cases h
  --> P : IsTail (S 0) 3 n (tilt 0) (peak 0) (N 0);  C : IsTail (S 1) 1 n (tilt 1) (peak 1) (N 1)
  --> T : IsTail (S 2) 1 n (tilt 2) (peak 2) (N 2)
  have holes := (((C.swap₀₁.sub T.swap₀₁).const_mul 2⁻¹).sub T.swap₁₂.swap₀₂).blend √3
  --> holes : IsScalar (blend √3 fun x => 2⁻¹ * (S 1 (x.2.1, x.1, x.2.2) - S 2 (x.2.1, x.1, x.2.2)) - S 2 ((x.2.2, x.2.1, x.1).1, (x.2.2, x.2.1, x.1).2.2, (x.2.2, x.2.1, x.1).2.1))
  have half := (C.total.1.sq.hasIntegral.add (T.total.1.sq.hasIntegral.const_mul 3)).comp
    fun k => (k.2.1, k.1, k.2.2)
  --> half : HasIntegral (fun k => blend (√1) (S 1) (k.2.1, k.1, k.2.2) ^ 2 + 3 * blend (√1) (S 2) (k.2.1, k.1, k.2.2) ^ 2) ((∫ (x : Triple), blend (√1) (S 1) x ^ 2) + 3 * ∫ (x : Triple), blend (√1) (S 2) x ^ 2)
  have both {f a} (h : HasIntegral f a) := h.add (h.comp fun k => (k.1, k.2.2, k.2.1))
  --> both : ∀ {f : Triple → ℝ} {a : ℝ}, HasIntegral f a → HasIntegral (fun x => f x + f (x.1, x.2.2, x.2.1)) (a + a)
  have le := (both holes.decays.sq.hasIntegral).le (both half) fun (x, y, z) => by
    --> x✝ : Triple;  x y z : Space  ⊢ (long)
    rw [blend_sq_add]
    simp only [blend, sqrt_one]
    linarith [sq_nonneg (S 1 (y, x, z) - 3 * S 2 (y, x, z) - S 1 (z, x, y) + 3 * S 2 (z, x, y)),
      sq_nonneg (S 1 (y, x, z) + S 2 (y, x, z) + S 1 (z, x, y) + S 2 (z, x, y))]
  grw [← two_mul, ← two_mul, mul_le_mul_iff_right₀ two_pos, C.total.sq_le, T.total.sq_le] at le
  --> le : ∫ (x : Triple), blend (√3) (fun x => 2⁻¹ * (S 1 (x.2.1, x.1, x.2.2) - S 2 (x.2.1, x.1, x.2.2)) - S 2 ((x.2.2, x.2.1, x.1).1, (x.2.2, x.2.1, x.1).2.2, (x.2.2, x.2.1, x.1).2.1)) x ^ 2 ≤ N 1 0 ^ 2 + 3 * N 2 0 ^ 2
  exact ((P.total.comp fun k => (k.1, k.2.2, k.2.1)).add ⟨holes.decays, sqrt_le_sqrt le⟩).congr
    (fun _ => by simp only [blend, parquet, one_smul]; ring) le_rfl

/-- **The sizes of the sum of the tails**, by the triangle inequality. The three conditions are for
the channels of pairs, charge and spin. Each has the peak of its own tail, and norms of the crossed
ones. -/
theorem hasSizes_parquet (scalar : ∀ c, IsScalar (S c))
    (le : 2 * peak 0 + N 1 2 + 3 * N 2 2 ≤ y ∧ peak 1 + N 0 1 + (N 1 1 + 3 * N 2 1) / 2 ≤ y ∧
      peak 2 + (N 0 1 + 2 * N 0 2) / 3 + (N 1 1 + N 2 1) / 2 ≤ y) :
    HasSizes (parquet 2 1 S) y (N 0 0 + √(N 1 0 ^ 2 + 3 * N 2 0 ^ 2)) := by
  have ⟨P, C, T⟩ := isTail_cases h
  --> P : IsTail (S 0) 3 n (tilt 0) (peak 0) (N 0);  C : IsTail (S 1) 1 n (tilt 1) (peak 1) (N 1)
  --> T : IsTail (S 2) 1 n (tilt 2) (peak 2) (N 2)
  have even (Q) := (P.own Q).add (((C.middle Q).sub ((T.middle Q).const_mul 3)).const_mul 2⁻¹)
  --> even : ∀ (Q : Space), L2NormLE (fun x => blend (√3) (S 0) (Q, x) + 2⁻¹ * (blend (-1) (S 1) (x.1, x.2, Q) - 3 * blend (-1) (S 2) (x.1, x.2, Q))) (peak 0 + 2⁻¹ * (N 1 2 + 3 * N 2 2))
  have odd (Q) := (((C.middle Q).add (T.middle Q)).const_mul 2⁻¹).sub ((P.own Q).const_mul (√3)⁻¹)
  --> odd : ∀ (Q : Space), L2NormLE (fun x => 2⁻¹ * (blend (-1) (S 1) (x.1, x.2, Q) + blend (-1) (S 2) (x.1, x.2, Q)) - (√3)⁻¹ * blend (√3) (S 0) (Q, x)) (2⁻¹ * (N 1 2 + N 2 2) + (√3)⁻¹ * peak 0)
  have less : (√3)⁻¹ * peak 0 ≤ peak 0 :=
    mul_le_of_le_one_left (P.own 0).nonneg (inv_le_one_of_one_le₀ (by simp))
  refine ⟨isScalar_parquet scalar, fun Q => ((even Q).add (even Q).swap).congr ?_ ?_,
    fun Q => ((odd Q).sub (odd Q).swap).congr ?_ ?_,
    fun Q => (((C.own Q).add (P.last Q)).sub
      (((C.last Q).add ((T.last Q).const_mul 3)).swap.const_mul 2⁻¹)).congr ?_ ?_,
    fun Q => (((((P.last Q).add ((P.middle Q).const_mul 2)).const_mul 3⁻¹).sub (T.own Q)).add
      (((C.last Q).sub (T.last Q)).swap.const_mul 2⁻¹)).congr ?_ ?_, l2NormLE_parquet h⟩
  --> Q : Space
  --> ⊢ ∀ (x : Space × Space), parquet 2 1 S (Q, x) + parquet 2 1 S (Q, x.2, x.1) = blend (√3) (S 0) (Q, x) + 2⁻¹ * (blend (-1) (S 1) (x.1, x.2, Q) - 3 * blend (-1) (S 2) (x.1, x.2, Q)) + (blend (√3) (S 0) (Q, x.2, x.1) + 2⁻¹ * (blend (-1) (S 1) ((x.2, x.1).1, (x.2, x.1).2, Q) - 3 * blend (-1) (S 2) ((x.2, x.1).1, (x.2, x.1).2, Q)))
  any_goals exact fun (_, _) => by simp only [blend, parquet, one_smul, sqrt_one]; field
  --> Q : Space  ⊢ peak 0 + 2⁻¹ * (N 1 2 + 3 * N 2 2) + (peak 0 + 2⁻¹ * (N 1 2 + 3 * N 2 2)) ≤ y
  all_goals linarith [(T.middle 0).nonneg]

/-- The size of the forward scattering of the sum of the tails, with the tilt that results. -/
theorem l2NormLE_forward (hν : 1 ≤ ν ∧ ν ≤ 2)
    (zero : L2NormLE (fun k => ν / 2 * S 1 (0, k) + (1 - ν / 2) * S 2 (0, k) + t * twins n k) φ) :
    L2NormLE (fun k => ν * parquet 2 1 S (k.1, 0, k.2) - parquet 2 1 S (k.1, k.2, 0) +
        (t - tilt 1 / 2 + (2 * ν - 1) * (tilt 0 / 3 - tilt 2 / 2)) * twins n k)
      (φ + N 1 3 / 2 + (2 * ν - 1) * (N 0 3 / 3 + N 2 3 / 2) + (2 - ν) / 3 * N 0 2) :=
  have ⟨P, C, T⟩ := isTail_cases h
  zero.sub (C.forward.swap.const_mul 2⁻¹)
    |>.sub ((P.middle 0).const_mul ((2 - ν) / 3) (by linarith))
    |>.add (((P.forward.const_mul 3⁻¹).sub (T.forward.swap.const_mul 2⁻¹)).const_mul (2 * ν - 1)
      (by linarith))
    |>.congr (fun (p, q) => by simp only [blend, parquet, one_smul, twins_swap n p q]; ring)
      (by linarith)

end Jellium.Parquet

end

end Jellium.Lower.Parquet.Sizes

section Jellium.Lower.Parquet.Tails

/-!
# The price of the tails

The mean of a kernel is its cumulant, plus a quadratic form in the occupations. For the cumulant we
need its size at each transfer of all three channels (`HasSizes.cumulant_le`).

The form is at most its size times the squared norm of the occupations. That is exact if it projects
on them. So we first add a large multiple of the projection on a guess, and take that off again by
itself. Then the size of the form enters only in second order (`uncorrelated_le`). The two parts
add up to `HasSizes.mean_le`.

We call that multiple a *tilt*, and the kernel of the form the *forward scattering*.
-/

open MeasureTheory Real
open scoped Shortcuts

noncomputable section

namespace Jellium.Parquet

variable {f : Triple → ℝ} {n : ℝ → ℝ} {y l φ a t ν F : ℝ} (G : Gas ν F)

open Chain in
/-- **The cumulant of a small kernel is small**, for any gap `d`. This is the chain of trades,
`IsCubic.cumulant_le`, in terms of the transfers. Their Jacobian is `8`. -/
theorem HasSizes.cumulant_le (h : HasSizes f y l) (hy : 0 < y) (d : ℝ) :
    2 * d * G.cumulant (ofTransfers f) ≤
      (d ^ 2 + 1.45 * y ^ 2 / 8) * (∫ k, G.variance k) + 14.1 * l ^ 2 / 8 := by
  have cubic : IsCubic (toCubic f) := ⟨decays_toCubic h.decays, fun (x, y, z) => by
    --> h : HasSizes f y✝ l;  hy : 0 < y✝;  x✝ : Triple;  x y z : Space
    --> ⊢ toCubic f (-(x, y, z)) = toCubic f (x, y, z)
    simp only [Prod.neg_mk, toCubic, ← neg_add, h.apply_neg, neg_neg]⟩
  have key := cubic.cumulant_le G (.const d) (y := y / √2 ^ 3) (by positivity) fun i Q => by
    --> i : Channel;  Q : Space
    --> ⊢ ∫ (k : Space × Space), view (toCubic f) i (k.1, k.2, Q - k.2) ^ 2 ≤ (y / √2 ^ 3) ^ 2
    have slice {g} (hg : L2NormLE g y) := (hg.1.sq.hasIntegral.add_sub Q).eq.trans_le
      (div_le_div_of_nonneg_right hg.sq_le (sq_nonneg _))
    --> slice : ∀ {g : Space × Space → ℝ}, L2NormLE g y → ∫ (x : Space × Space), g (x.1 + x.2, x.1 - x.2 + Q) ^ 2 ≤ y ^ 2 / (√2 ^ 3) ^ 2
    have sums (k : Space × Space) : Q - k.2 + k.1 = k.1 - k.2 + Q ∧ k.2 + k.1 = k.1 + k.2 ∧
        k.1 + (Q - k.2) = k.1 - k.2 + Q := by and_intros <;> abel
    cases i <;> simp only [div_pow, view, mirror, toCubic, sums, add_sub_cancel, sub_add_cancel]
    --> ⊢ ∫ (k : Space × Space), (f (Q, k.1 - k.2 + Q, k.1 + k.2) + f (Q, k.1 + k.2, k.1 - k.2 + Q)) ^ 2 ≤ y ^ 2 / (√2 ^ 3) ^ 2
    exacts [slice (h.singlet Q).swap, slice (h.triplet Q).swap, slice (h.charge Q),
      slice (h.spin Q)]
  --> key : 2 * G.cumulant (linear (fun x => d) (toCubic f)) ≤ ((∫ (k : Space), d ^ 2 * G.variance k) + 1.45 * (y / √2 ^ 3) ^ 2 * ∫ (k : Space), G.variance k) + 14.1 * sqSize (toCubic f)
  have half := hasIntegral_toCubic h.total.1.sq
  --> half : HasIntegral (toCubic fun x => blend (√3) f x ^ 2) ((∫ (x : Triple), blend (√3) f x ^ 2) / 2 ^ 3)
  have total := (cubic.decays_spinSquare.hasIntegral.const_mul 2).le
    (half.add (half.comp fun k => (k.1, k.2.2, k.2.1))) fun (x, y, z) => by
      --> h : HasSizes f y✝ l;  hy : 0 < y✝
      --> key : … ≤ (… + 1.45 * (y✝ / √2 ^ 3) ^ 2 * ∫ (k : Space), G.variance k) + 14.1 * sqSize (toCubic f)
      --> x✝ : Triple;  x y z : Space
      --> ⊢ 2 * spinSquare (toCubic f) (x, y, z) ≤ toCubic (fun x => blend (√3) f x ^ 2) (x, y, z) + toCubic (fun x => blend (√3) f x ^ 2) ((x, y, z).1, (x, y, z).2.2, (x, y, z).2.1)
      simp only [spinSquare, view, mirror, toCubic, blend_sq_add, add_comm z]
      --> ⊢ 2 * (4⁻¹ * ((f (y + z, x + z, x + y) + f (y + z, x + y, x + z)) ^ 2 + 3 * (f (y + z, x + z, x + y) - f (y + z, x + y, x + z)) ^ 2)) ≤ ((f (y + z, x + z, x + y) + f (y + z, x + y, x + z)) ^ 2 + 3 * (f (y + z, x + z, x + y) - f (y + z, x + y, x + z)) ^ 2) / 2
      linarith
  --> total : 2 * ∫ (x : Triple), spinSquare (toCubic f) x ≤ (∫ (x : Triple), blend (√3) f x ^ 2) / 2 ^ 3 + (∫ (x : Triple), blend (√3) f x ^ 2) / 2 ^ 3
  rw [G.cumulant_congr (w := fun k₁ k₂ k₃ k₄ => d * ofTransfers f k₁ k₂ k₃ k₄) fun _ _ _ _ e => ?_,
    G.cumulant_const_mul, integral_const_mul, div_pow, pow_right_comm, sq_sqrt zero_le_two,
    sqSize] at key
  --> key : 2 * (d * G.cumulant (ofTransfers f)) ≤ ((d ^ 2 * ∫ (a : Space), G.variance a) + 1.45 * (y ^ 2 / 2 ^ 3) * ∫ (k : Space), G.variance k) + 14.1 * ∫ (k : Triple), spinSquare (toCubic f) k
  · linarith [h.total.sq_le]
  --> x✝³ x✝² x✝¹ x✝ : Space;  e : x✝³ + x✝² = x✝¹ + x✝
  --> ⊢ linear (fun x => d) (toCubic f) x✝³ x✝² x✝¹ x✝ = d * ofTransfers f x✝³ x✝² x✝¹ x✝
  · rw [eq_sub_of_add_eq e]
    --> ⊢ linear (fun x => d) (toCubic f) (x✝¹ + x✝ - x✝²) x✝² x✝¹ x✝ = d * ofTransfers f (x✝¹ + x✝ - x✝²) x✝² x✝¹ x✝
    exact congrArg _ (ofTransfers_eq (f := f)).symm

/-- **The uncorrelated mean of a small kernel**, given a guess `n` at the occupations. -/
theorem uncorrelated_le (hf : Decays f) (hn : HasIntegral (fun k => G.n k * n (‖√2 • k‖ ^ 2)) a)
    (h : L2NormLE (fun k => ν * f (k.1, 0, k.2) - f (k.1, k.2, 0) + t * twins n k) φ) :
    uncorrelated ν G.n (ofTransfers f) + t * (a * a) ≤ φ / √2 ^ 3 * (F - ∫ k, G.variance k) := by
  have one := G.hasIntegral_sq
  --> one : HasIntegral (fun x => G.n x ^ 2) (F - ∫ (k : Space), G.variance k)
  have pos : 0 ≤ F - ∫ k, G.variance k := by rw [← one.eq]; /-> ⊢ 0 ≤ ∫ (x : Space), G.n x ^ 2 -/ positivity
  have int := G.integrable_uncorrelated (isKernel_ofTransfers hf)
  --> int : Integrable (fun k => G.n k.1 * G.n k.2 * (ν * ofTransfers f k.1 k.2 k.1 k.2 - ofTransfers f k.1 k.2 k.2 k.1)) (volume.prod volume)
  have double (k : Space) : ‖k + k‖ ^ 2 / 2 = ‖√2 • k‖ ^ 2 := by
    norm_num [← two_smul ℝ, norm_smul, mul_pow, mul_div_right_comm]
  -- Apply the inequality of Cauchy and Schwarz to the tilted kernel and the product of two
  -- occupations.
  have := HasIntegral.abs_le (V := Space × Space)
    ((HasIntegral.add ⟨int, integral_prod _ int⟩ ((hn.prod hn).const_mul t)).congr
      (fun _ => by simp [ofTransfers, twins, double]; ring) rfl)
    ((one.prod one).congr (fun _ => mul_pow ..) rfl) (h.1.sq.hasIntegral.add_sub 0)
  --> this : |(∫ (x : Space) (y : Space), G.n (x, y).1 * G.n (x, y).2 * (ν * ofTransfers f (x, y).1 (x, y).2 (x, y).1 (x, y).2 - ofTransfers f (x, y).1 (x, y).2 (x, y).2 (x, y).1)) + t * (a * a)| ≤ √((F - ∫ (k : Space), G.variance k) * (F - ∫ (k : Space), G.variance k)) * √((∫ (x : Space × Space), (ν * f (x.1, 0, x.2) - f (x.1, x.2, 0) + t * twins n x) ^ 2) / (√2 ^ 3) ^ 2)
  grw [sqrt_mul_self pos, sqrt_div' _ (sq_nonneg _), sqrt_sq (by positivity), ← l2Norm, h.2,
    mul_comm (F - _)] at this
  --> this : … ≤ φ / √2 ^ 3 * (F - ∫ (k : Space), G.variance k)
  exact le_of_abs_le this

/-- **The mean of a small kernel** is at most a constant plus two one-body terms, for any gap `d`
and any tilt `t`. -/
theorem HasSizes.mean_le (h : HasSizes f y l) {d : ℝ} (hy : 0 < y) (hd : 0 < d) (ht : 0 < t)
    (hn : HasIntegral (fun k => G.n k * n (‖√2 • k‖ ^ 2)) a)
    (forward : L2NormLE (fun k => ν * f (k.1, 0, k.2) - f (k.1, k.2, 0) + t * twins n k) φ) :
    mean G f ≤ φ / √2 ^ 3 * F + (14.1 * l ^ 2 / 8 / (2 * d) + 1 / (4 * t)) - a +
      ((d ^ 2 + 1.45 * y ^ 2 / 8) / (2 * d) - φ / √2 ^ 3) * ∫ k, G.variance k := by
  have cumulant := (le_div_iff₀' (by positivity)).2 (h.cumulant_le G hy d)
  --> cumulant : G.cumulant (ofTransfers f) ≤ (((d ^ 2 + 1.45 * y ^ 2 / 8) * ∫ (k : Space), G.variance k) + 14.1 * l ^ 2 / 8) / (2 * d)
  rw [Gas.cumulant, ← mean] at cumulant
  -- The term `-t * a ^ 2` lies below its tangent `1 / (4 * t) - a`.
  --> cumulant : mean G f - uncorrelated ν G.n (ofTransfers f) ≤ …
  linear_combination cumulant + uncorrelated_le G h.decays hn forward +
    two_mul_le_add_mul_sq (a := a) (b := 1 / 2) ht

end Jellium.Parquet

end

end Jellium.Lower.Parquet.Tails

section Jellium.Lower.Cusp.Fluctuations

/-!
# Fluctuations of charge and spin

A one-body operator `∫ B (q, k) c†(q) c(k)` can act only if it finds an electron. If it just moves
electrons from one orbital to another, then its square is at most a multiple of the occupation of
the first (`Gas.fluctuationLE_mul`). Such bounds add up, as in the trace norm. They are *linear* in
the occupations, where a Hilbert–Schmidt bound would have their root. That matters for fast
electrons, which are very rare.

This is the first step towards Dyson's lemma for the gas. `Local.lean` applies it to the operators
that come from a localised pair, `Fast.lean` uses those in the condition T2, and `Dyson.lean`
concludes. All that holds for arbitrary functions. The other files of this folder check its
hypotheses for the certificate.
-/

open Filter Finset MeasureTheory
open scoped Shortcuts Topology

noncomputable section

namespace Jellium

variable {ν F s N N' C C' : ℝ} {A A' B : Space × Space → ℝ} {α β : Space → ℝ}

namespace Gas

variable (G : Gas ν F)

/-- The condition `P` for a single pair. -/
theorem Γ_pairs_nonneg (h : Decays A) : 0 ≤ G.Γ fun a b c d => A (a, b) * A (c, d) :=
  have ⟨_, hg, norm, _⟩ := exists_decays_normalised
  (G.Γ_ladder_nonneg (hg.mul_prod h)).trans_eq <| G.Γ.congr <| by
    --> ⊢ ∀ (a b c d : Space), a + b = c + d → ladder (fun x => w✝ x.1 * A x.2) a b c d = A (a, b) * A (c, d)
    simp [ladder, mul_mul_mul_comm _ (A _), integral_mul_const, norm]

/-! ### An inner product of one-body operators -/

/-- The mean of `A† B`, for operators that act on the charge (`s = 0`) or on the spin (`s = 1`),
where we average over the three Pauli matrices. To treat both at once, we interpolate in `s`. The
means of `A` and `B` are not subtracted. -/
def correlator (s : ℝ) (A B : Space × Space → ℝ) : ℝ :=
  (∫ k, G.n k.2 * (A k * B k)) +
    (1 - 4 / 3 * s) * G.Γ (oneBodyProduct false A B) - 2 / 3 * s * G.Γ (oneBodyProduct true A B)

theorem decays_occupy (h : Decays A) : Decays fun k => G.n k.2 * A k := h.bdd_mul (G.abs_n_le ·.2)

theorem correlator_comm (hA : Decays A) (hB : Decays B) :
    G.correlator s A B = G.correlator s B A := by
  have direct := hB.oneBodyProduct hA false
  --> direct : IsKernel (oneBodyProduct false B A)
  rw [correlator, correlator, ← G.Γ_comm (hB.oneBodyProduct hA true), ← G.Γ_comm direct,
    ← G.Γ_swap (isKernel_comm direct)]
  --> ⊢ (∫ (k : Space × Space), G.n k.2 * (A k * B k)) + (1 - 4 / 3 * s) * ↑G.Γ (oneBodyProduct false A B) - 2 / 3 * s * ↑G.Γ (oneBodyProduct true A B) = ((∫ (k : Space × Space), G.n k.2 * (B k * A k)) + (1 - 4 / 3 * s) * ↑G.Γ fun a b c d => oneBodyProduct false B A d c b a) - 2 / 3 * s * ↑G.Γ fun a b c d => oneBodyProduct true B A c d a b
  unfold oneBodyProduct
  --> ⊢ ((… + (1 - 4 / 3 * s) * ↑G.Γ fun a b c d => A (bif false then d else c, a) * B (b, bif false then c else d)) - 2 / 3 * s * ↑G.Γ fun a b c d => A (bif true then d else c, a) * B (b, bif true then c else d)) = (… + (1 - 4 / 3 * s) * ↑G.Γ fun a b c d => B (bif false then a else b, d) * A (c, bif false then b else a)) - 2 / 3 * s * ↑G.Γ fun a b c d => B (bif true then b else a, c) * A (d, bif true then a else b)
  simp only [cond, mul_comm (B _)]

theorem correlator_const_mul (r : ℝ) : G.correlator s (r * A ·) B = r * G.correlator s A B := by
  unfold correlator oneBodyProduct
  simp only [mul_assoc r, mul_left_comm _ r, integral_const_mul, G.Γ.const_mul]
  ring

theorem correlator_add (hA : Decays A) (hA' : Decays A') (hB : Decays B) :
    G.correlator s (fun k => A k + A' k) B = G.correlator s A B + G.correlator s A' B := by
  have two (x) := G.Γ.add (hA.oneBodyProduct hB x) (hA'.oneBodyProduct hB x)
  --> two : ∀ (x : Bool), (↑G.Γ fun a b c d => oneBodyProduct x A B a b c d + oneBodyProduct x A' B a b c d) = ↑G.Γ (oneBodyProduct x A B) + ↑G.Γ (oneBodyProduct x A' B)
  have one :=
    ((G.decays_occupy (hA.mul hB)).hasIntegral.add (G.decays_occupy (hA'.mul hB)).hasIntegral).eq
  --> one : ∫ (x : Space × Space), G.n x.2 * (A x * B x) + G.n x.2 * (A' x * B x) = (∫ (x : Space × Space), G.n x.2 * (A x * B x)) + ∫ (x : Space × Space), G.n x.2 * (A' x * B x)
  simp only [oneBodyProduct.eq_1, ← mul_add, ← add_mul] at one two
  --> one : ∫ (x : Space × Space), G.n x.2 * ((A x + A' x) * B x) = …
  --> two : ∀ (x : Bool), (↑G.Γ fun a b c d => (A (bif x then d else c, a) + A' (bif x then d else c, a)) * B (b, bif x then c else d)) = …
  linear_combination (norm := (unfold correlator; ring1)) one + (1 - 4 / 3 * s) * two false -
    2 / 3 * s * two true

/-- The two conditions `G`. In a polarised gas, the second follows from the first. -/
theorem correlator_nonneg (hs : s ∈ Set.Icc 0 1) (h : Decays A) : 0 ≤ G.correlator s A A := by
  obtain ⟨g, hg, norm, _⟩ := exists_decays_normalised
  --> g : Space → ℝ;  hg : Decays g;  norm : ∫ (p : Space), g p * g p = 1;  right✝ : Continuous g
  have charge := G.chargeG (hg.mul_prod h) .zero
  --> charge : 0 ≤ (((ν * ∫ (p : Space), 0 ^ 2) - 2 * ν * ∫ (k : Space), G.n k * ∫ (p : Space), 0 * (g (p, k, k).1 * A (p, k, k).2)) + ∫ (k : Space), G.n k * ∫ (p : Space) (q : Space), (g (p, q, k).1 * A (p, q, k).2) ^ 2) + ↑G.Γ fun k₁ k₂ k₃ k₄ => ∫ (p : Space), g (p, k₃, k₁).1 * A (p, k₃, k₁).2 * (g (p, k₂, k₄).1 * A (p, k₂, k₄).2)
  have spin := G.spinG h
  --> spin : (↑G.Γ fun k₁ k₂ k₃ k₄ => ν * (A (k₄, k₁) * A (k₂, k₃)) + A (k₃, k₁) * A (k₂, k₄)) ≤ (ν ^ 2 - 1) * ∫ (k : Space), G.n k * ∫ (q : Space), A (q, k) ^ 2
  have pos : 0 ≤ ∫ k, G.n k * ∫ q, A (q, k) ^ 2 :=
    integral_nonneg fun k => by positivity [G.n_nonneg k]
  have one := ((G.decays_occupy (h.mul h)).hasIntegral.map Measure.measurePreserving_swap).fubini.eq
  --> one : ∫ (x : Space) (y : Space), G.n (x, y).swap.2 * (A (x, y).swap * A (x, y).swap) = ∫ (x : Space × Space), G.n x.2 * (A x * A x)
  rw [G.Γ.add (by exact (h.oneBodyProduct h true).const_mul ν) (by exact h.oneBodyProduct h false),
    G.Γ.const_mul] at spin
  --> spin : ((ν * ↑G.Γ fun k₁ k₂ k₃ k₄ => A (k₄, k₁) * A (k₂, k₃)) + ↑G.Γ fun k₁ k₂ k₃ k₄ => A (k₃, k₁) * A (k₂, k₄)) ≤ …
  simp [sq, mul_mul_mul_comm _ (A _), integral_mul_const, integral_const_mul,
    norm] at charge spin one pos
  -- The covariance is affine in `s`.
  --> charge : 0 ≤ (∫ (k : Space), G.n k * ∫ (a : Space), A (a, k) * A (a, k)) + ↑G.Γ fun k₁ k₂ k₃ k₄ => A (k₃, k₁) * A (k₂, k₄)
  --> spin : … ≤ (ν * ν - 1) * ∫ (k : Space), G.n k * ∫ (q : Space), A (q, k) * A (q, k)
  --> one : ∫ (x : Space), G.n x * ∫ (a : Space), A (a, x) * A (a, x) = ∫ (x : Space × Space), G.n x.2 * (A x * A x)
  --> pos : 0 ≤ ∫ (k : Space), G.n k * ∫ (q : Space), A (q, k) * A (q, k)
  suffices 0 ≤ G.correlator 0 A A ∧ 0 ≤ G.correlator 1 A A by
    --> this : 0 ≤ G.correlator 0 A A ∧ 0 ≤ G.correlator 1 A A
    unfold correlator at *
    --> this : 0 ≤ (∫ (k : Space × Space), G.n k.2 * (A k * A k)) + (1 - 4 / 3 * 0) * ↑G.Γ (oneBodyProduct false A A) - 2 / 3 * 0 * ↑G.Γ (oneBodyProduct true A A) ∧ 0 ≤ (∫ (k : Space × Space), G.n k.2 * (A k * A k)) + (1 - 4 / 3 * 1) * ↑G.Γ (oneBodyProduct false A A) - 2 / 3 * 1 * ↑G.Γ (oneBodyProduct true A A)
    --> ⊢ 0 ≤ (∫ (k : Space × Space), G.n k.2 * (A k * A k)) + (1 - 4 / 3 * s) * ↑G.Γ (oneBodyProduct false A A) - 2 / 3 * s * ↑G.Γ (oneBodyProduct true A A)
    linarith [mul_nonneg hs.1 this.2, mul_nonneg (sub_nonneg.2 hs.2) this.1]
  unfold correlator oneBodyProduct
  obtain rfl | rfl := G.spins <;> constructor <;> dsimp only [cond] <;> linarith

/-! ### Bounds that add up -/

/-- The mean of `A† A` is at most `N * C`. We say so in a dual form that is linear in `A`, `N` and
`C`, so that such bounds can be added and integrated. For us, `N` is an occupation and `C` a squared
norm. -/
structure FluctuationLE (s : ℝ) (A : Space × Space → ℝ) (N C : ℝ) : Prop where
  decays : Decays A
  nonneg : 0 ≤ C
  le {B : Space × Space → ℝ} : Decays B → 2 * G.correlator s A B ≤ N + C * G.correlator s B B

/-- A bound on the square gives the dual form, by the inequality of Cauchy and Schwarz. -/
theorem fluctuationLE_of_le (hs : s ∈ Set.Icc 0 1) (h : Decays A) (hN : 0 ≤ N) (hC : 0 ≤ C)
    (le : G.correlator s A A ≤ N * C) : G.FluctuationLE s A N C := .mk h hC fun {B} hB => by
  --> ⊢ 2 * G.correlator s A B ≤ N + C * G.correlator s B B
  have pos := G.correlator_nonneg hs hB
  --> pos : 0 ≤ G.correlator s B B
  have key : discrim (N * C) (2 * G.correlator s A B) (G.correlator s B B) ≤ 0 := by
    refine discrim_le_zero fun r => ?_
    --> r : ℝ  ⊢ 0 ≤ N * C * (r * r) + 2 * G.correlator s A B * r + G.correlator s B B
    have sum := (h.const_mul r).add hB
    --> sum : Decays fun x => r * A x + B x
    have square := G.correlator_nonneg hs sum
    --> square : 0 ≤ G.correlator s (fun x => r * A x + B x) fun x => r * A x + B x
    rw [G.correlator_add (h.const_mul r) hB sum, correlator_const_mul, G.correlator_comm h sum,
      G.correlator_comm hB sum] at square
    --> square : 0 ≤ r * G.correlator s (fun x => r * A x + B x) A + G.correlator s (fun x => r * A x + B x) B
    simp only [G.correlator_add (h.const_mul r), h, hB, correlator_const_mul,
      G.correlator_comm hB h] at square
    --> square : 0 ≤ r * (r * G.correlator s A A + G.correlator s A B) + (r * G.correlator s A B + G.correlator s B B)
    linarith [mul_le_mul_of_nonneg_right le (sq_nonneg r)]
  exact two_mul_le_add_of_sq_le_mul hN (by positivity) (by rw [discrim] at key; /-> key : (2 * G.correlator s A B) ^ 2 - 4 * (N * C) * G.correlator s B B ≤ 0  ⊢ G.correlator s A B ^ 2 ≤ N * (C * G.correlator s B B) -/ linarith)

/-- **The Pauli principle**, for an operator that moves electrons from `α` to `β`. The number `ω`
only moves a factor from one half of the bound to the other. -/
theorem fluctuationLE_mul (hs : s ∈ Set.Icc 0 1)
    (hα : Decays α) (hβ : Decays β) {ω : ℝ} (pos : 0 < ω) :
    G.FluctuationLE s (fun k => β k.1 * α k.2) (ω * ((2 - s) * ∫ k, G.n k * α k ^ 2))
      ((∫ q, β q ^ 2) / ω) := by
  let A (k : Space × Space) := β k.1 * α k.2
  have h : Decays A := hβ.mul_prod hα
  refine G.fluctuationLE_of_le hs h
    (mul_nonneg pos.le
      (mul_nonneg (by linarith [hs.2]) (integral_nonneg fun k => by positivity [G.n_nonneg k])))
    (by positivity) ?_
  -- The two-body terms count the singlets and the triplets in the two orbitals.
  --> ⊢ (G.correlator s (fun k => β k.1 * α k.2) fun k => β k.1 * α k.2) ≤ ω * … * ((∫ (q : Space), β q ^ 2) / ω)
  have pairs (σ : ℝ) (sign : σ ^ 2 = 1) :
      0 ≤ G.Γ (oneBodyProduct true A A) + σ * G.Γ (oneBodyProduct false A A) := by
    have direct := (h.oneBodyProduct h false).const_mul σ
    --> direct : Decays fun x => σ * onShell (oneBodyProduct false A A) x
    have both : IsKernel fun a b c d =>
        oneBodyProduct true A A a b c d + σ * oneBodyProduct false A A a b c d :=
      (h.oneBodyProduct h true).add direct
    have key := (G.Γ_pairs_nonneg (h.add (h.swap.const_mul σ))).trans_eq
      ((G.Γ.congr fun a b c d _ => by grind).trans (G.Γ.add both (isKernel_swap both)))
    --> key : 0 ≤ (↑G.Γ fun a b c d => oneBodyProduct true A A a b c d + σ * oneBodyProduct false A A a b c d) + ↑G.Γ fun a b c d => oneBodyProduct true A A b a d c + σ * oneBodyProduct false A A b a d c
    rw [G.Γ_swap both, G.Γ.add (h.oneBodyProduct h true) (by exact direct), G.Γ.const_mul] at key
    --> key : 0 ≤ ↑G.Γ (oneBodyProduct true A A) + σ * ↑G.Γ (oneBodyProduct false A A) + (↑G.Γ (oneBodyProduct true A A) + σ * ↑G.Γ (oneBodyProduct false A A))
    linarith
  -- The fluctuation of the spin is not negative, and that limits the number of singlets.
  have spin := G.correlator_nonneg (s := 1) (by simp) h
  --> spin : 0 ≤ G.correlator 1 A A
  have one := (hβ.sq.hasIntegral.prod (G.occupy hα.sq.isMultiplier)).congr
    (g := fun k => G.n k.2 * (A k * A k)) (fun _ => by ring) rfl
  --> one : HasIntegral (fun k => G.n k.2 * (A k * A k)) ((∫ (x : Space), β x ^ 2) * ∫ (k : Space), G.n k * α k ^ 2)
  rw [mul_right_comm, mul_div_cancel₀ _ pos.ne']
  --> ⊢ … ≤ (∫ (q : Space), β q ^ 2) * …
  rw [correlator, one.eq] at spin ⊢
  --> spin : 0 ≤ ((∫ (x : Space), β x ^ 2) * ∫ (k : Space), G.n k * α k ^ 2) + (1 - 4 / 3 * 1) * ↑G.Γ (oneBodyProduct false A A) - 2 / 3 * 1 * ↑G.Γ (oneBodyProduct true A A)
  --> ⊢ ((∫ (x : Space), β x ^ 2) * ∫ (k : Space), G.n k * α k ^ 2) + (1 - 4 / 3 * s) * ↑G.Γ (oneBodyProduct false (fun k => β k.1 * α k.2) fun k => β k.1 * α k.2) - 2 / 3 * s * ↑G.Γ (oneBodyProduct true (fun k => β k.1 * α k.2) fun k => β k.1 * α k.2) ≤ …
  nlinarith [hs.1, hs.2, pairs 1 (by simp), pairs (-1) (by simp)]

variable {G}

namespace FluctuationLE

theorem mono (h : G.FluctuationLE s A N C) (hs : s ∈ Set.Icc 0 1) (hA : ∀ k, A' k = A k)
    (hN : N' = N) (hC : C ≤ C') : G.FluctuationLE s A' N' C' :=
  funext hA ▸ hN ▸ ⟨h.decays, h.nonneg.trans hC, fun hB => by
    --> ⊢ 2 * G.correlator s A B✝ ≤ N + C' * G.correlator s B✝ B✝
    linarith [h.le hB, mul_le_mul_of_nonneg_right hC (G.correlator_nonneg hs hB)]⟩

theorem const_mul (h : G.FluctuationLE s A N C) (r : ℝ) :
    G.FluctuationLE s (r * A ·) N (r ^ 2 * C) :=
  .mk (h.decays.const_mul r) (by positivity [h.nonneg]) fun hB => by
    --> ⊢ 2 * G.correlator s (fun x => r * A x) B✝ ≤ N + r ^ 2 * C * G.correlator s B✝ B✝
    have key := h.le (hB.const_mul r)
    --> key : (2 * G.correlator s A fun x => r * B✝ x) ≤ N + C * G.correlator s (fun x => r * B✝ x) fun x => r * B✝ x
    simp only [correlator_const_mul, G.correlator_comm _ (hB.const_mul r), h.decays, hB,
      G.correlator_comm hB h.decays] at key ⊢
    --> key : 2 * (r * G.correlator s A B✝) ≤ N + C * (r * (r * G.correlator s B✝ B✝))
    --> ⊢ 2 * (r * G.correlator s A B✝) ≤ N + r ^ 2 * C * G.correlator s B✝ B✝
    linarith

theorem zero : G.FluctuationLE s (fun _ => 0) 0 0 :=
  ⟨.zero, le_rfl, fun _ => by simp [correlator, ShellMeasure.toFun, onShell, oneBodyProduct]⟩

theorem add (h : G.FluctuationLE s A N C) (h' : G.FluctuationLE s A' N' C') :
    G.FluctuationLE s (fun k => A k + A' k) (N + N') (C + C') :=
  ⟨h.decays.add h'.decays, add_nonneg h.nonneg h'.nonneg, fun hB => by
    --> ⊢ 2 * G.correlator s (fun k => A k + A' k) B✝ ≤ N + N' + (C + C') * G.correlator s B✝ B✝
    linarith [G.correlator_add (s := s) h.decays h'.decays hB, h.le hB, h'.le hB]⟩

/-- The dual form bounds the square, as we see by testing it on multiples of `A`. -/
theorem correlator_le (h : G.FluctuationLE s A N C) : G.correlator s A A ≤ N * C := by
  have square (r) := (h.const_mul r).le h.decays
  --> square : ∀ (r : ℝ), 2 * G.correlator s (fun x => r * A x) A ≤ N + r ^ 2 * C * G.correlator s A A
  simp only [correlator_const_mul] at square
  --> square : ∀ (r : ℝ), 2 * (r * G.correlator s A A) ≤ N + r ^ 2 * C * G.correlator s A A
  have key : discrim (C * G.correlator s A A) (-2 * G.correlator s A A) N ≤ 0 :=
    discrim_le_zero fun r => by linarith [square r]
  have pos := mul_nonneg (show 0 ≤ N by linarith [square 0]) h.nonneg
  --> pos : 0 ≤ N * C
  rw [discrim] at key
  --> key : (-2 * G.correlator s A A) ^ 2 - 4 * (C * G.correlator s A A) * N ≤ 0
  nlinarith

/-- The bound survives dominated limits. -/
theorem limit {T : ℕ → Space × Space → ℝ} (hT : Converges T A) (hA : Decays A)
    (h : ∀ m, G.FluctuationLE s (T m) N C) : G.FluctuationLE s A N C :=
  .mk hA (h 0).nonneg fun hB =>
    have two (x) := G.Γ.tendsto (hT.oneBodyProduct hB.converges x)
    le_of_tendsto' (((((hT.mul hB.converges).bdd_mul (G.abs_n_le ·.2)).tendsto_integral.add
      ((two _).const_mul _)).sub ((two _).const_mul _)).const_mul 2) (h · |>.le hB)

/-- The bounds on a family of operators add up to one on their integral. -/
theorem integral {T : (Space × Space) × Space → ℝ} {n c : Space → ℝ} (hT : Decays T)
    (hN : HasIntegral n N) (hC : HasIntegral c C)
    (h : ∀ r, G.FluctuationLE s (fun k => T (k, r)) (n r) (c r)) :
    G.FluctuationLE s (fun k => ∫ r, T (k, r)) N C := by
  refine ⟨hT.integral, hC.nonneg (h · |>.2), fun {B} hB => ?_⟩
  --> B : Space × Space → ℝ;  hB : Decays B
  --> ⊢ 2 * G.correlator s (fun k => ∫ (r : Space), T (k, r)) B ≤ N + C * G.correlator s B B
  have two (x) := G.Γ.hasIntegral (w := fun r => oneBodyProduct x (fun k => T (k, r)) B) <|
    (hT.mul_prod hB).comp (fun k : Triple × Space =>
        (((cond x k.1.2.2 k.1.2.1, k.1.2.1 + k.1.2.2 - k.1.1), k.2), k.1.1, cond x k.1.2.1 k.1.2.2))
      (by cases x <;> dsimp only [cond] <;> substitution)
  --> two : ∀ (x : Bool), HasIntegral (fun r => ↑G.Γ (oneBodyProduct x (fun k => T (k, r)) B)) (↑G.Γ fun a b c d => ∫ (r : Space), oneBodyProduct x (fun k => T (k, r)) B a b c d)
  have one := ((hT.mul_prod hB).comp fun k : (Space × Space) × Space => (k, k.1)).bdd_mul
    (G.abs_n_le ·.1.2) |>.hasIntegral_swap
  --> one : HasIntegral (fun r => ∫ (p : Space × Space), G.n (p, r).1.2 * (T ((p, r), (p, r).1).1 * B ((p, r), (p, r).1).2) ∂volume) (∫ (p : Space × Space), ∫ (r : Space), G.n (p, r).1.2 * (T ((p, r), (p, r).1).1 * B ((p, r), (p, r).1).2) ∂volume)
  have sum := (one.add ((two false).const_mul (1 - 4 / 3 * s))).sub
    ((two true).const_mul (2 / 3 * s))
  simp only [oneBodyProduct.eq_1, integral_const_mul, integral_mul_const] at sum
  exact (sum.const_mul 2).le (hN.add (hC.mul_const _)) (h · |>.le hB)

end FluctuationLE

end Gas

end Jellium

end

end Jellium.Lower.Cusp.Fluctuations

section Jellium.Lower.Cusp.Local

/-!
# Pairs that are localised in space

Consider the one-body kernel `α k * z (q, P + k - q)`, where `z` is a smooth function of a pair.
If we write `z` as a superposition of plane waves in its second momentum, then each of them gives
a product of a function of `q` and one of `k`. The latter is `α` times a phase, so its occupation is
that of `α`, however rough `α` may be. So the Pauli principle bounds the kernel by this occupation,
times a norm of `z` that grows with its extent in space (`Gas.isLocal_of_parity`).
-/

open Filter MeasureTheory Real Set
open scoped RealInnerProductSpace Shortcuts Topology

noncomputable section

namespace Jellium

variable {ν F s C θ R : ℝ} {z ζ : Space × Space → ℝ} {α f : Space → ℝ}

theorem Decays.cos_mul {V : Type*} [NormedAddCommGroup V] [MeasurableSpace V] {f : V → ℝ}
    (h : Decays f) (φ : V → ℝ) (hφ : Measurable φ := by fun_prop) :
    Decays fun x => cos (φ x) * f x := h.bdd_mul fun _ => abs_cos_le_one _

/-- A real Fourier transform, with any phase. -/
theorem integral_cos_mul (h : Integrable f) (q : Space) (θ : ℝ) :
    ∫ x, cos (⟪q, x⟫ + θ) * f x = (hat (f ·) q).re * cos θ + (hat (f ·) q).im * sin θ := by
  refine .trans ?_ ((cos θ • Complex.reCLM + sin θ • Complex.imCLM).integral_comp_comm
      (integrable_fourierWave_mul (k := fun _ => q) (x := id) h.ofReal)
    |>.trans (by simp [hat, mul_comm]))
  --> ⊢ … = ∫ (x : Space), (cos θ • Complex.reCLM + sin θ • Complex.imCLM) (fourierWave q (id x) * ↑(f x)) ∂volume
  congr! 2
  --> ⊢ cos (⟪q, x✝⟫ + θ) * f x✝ = (cos θ • Complex.reCLM + sin θ • Complex.imCLM) (fourierWave q (id x✝) * ↑(f x✝))
  simp [fourierWave, cos_add, Complex.exp_re, Complex.exp_im]
  --> ⊢ (cos ⟪q, x✝⟫ * cos θ - sin ⟪q, x✝⟫ * sin θ) * f x✝ = cos θ * (cos ⟪q, x✝⟫ * f x✝) + -(sin θ * (sin ⟪q, x✝⟫ * f x✝))
  ring

/-- A probability density whose inverse is the square of a polynomial. -/
theorem hasIntegral_lorentzian (pos : 0 < R) :
    HasIntegral (fun r : Space => (π ^ 2 * R ^ 3 * (1 + ‖r‖ ^ 2 / R ^ 2) ^ 2)⁻¹) 1 := by
  have radial : ∫ r in Ioi 0, r ^ 2 * ((1 + r ^ 2) ^ 2)⁻¹ = π / 4 := by
    -- We substitute `r = tan x`.
    have primitive (r : ℝ) := ((continuous_sin.pow 2).integral_hasStrictDerivAt 0 (arctan r))
      |>.hasDerivAt.comp r (hasDerivAt_arctan r)
    --> primitive : ∀ (r : ℝ), HasDerivAt ((fun u => ∫ (x : ℝ) in 0..u, (sin ^ 2) x) ∘ arctan) ((sin ^ 2) (arctan r) * (1 / (1 + r ^ 2))) r
    refine (integral_Ioi_of_hasDerivAt_of_nonneg' (fun r _ => (primitive r).congr_deriv ?_)
      (fun _ _ => by positivity) ((Continuous.tendsto (by fun_prop) _).comp
        (tendsto_arctan_atTop.mono_right nhdsWithin_le_nhds))).trans (by simp; /-> ⊢ π / 2 / 2 = π / 4 -/ ring)
    --> r : ℝ;  x✝ : r ∈ Ici 0  ⊢ (sin ^ 2) (arctan r) * (1 / (1 + r ^ 2)) = r ^ 2 * ((1 + r ^ 2) ^ 2)⁻¹
    simp [sin_sq_arctan, field]
  have eq := integral_comp_norm_space fun r => ((1 + r ^ 2) ^ 2)⁻¹
  --> eq : ∫ (x : Space), ((1 + ‖x‖ ^ 2) ^ 2)⁻¹ = 4 * π * ∫ (r : ℝ) in Ioi 0, r ^ 2 * ((1 + r ^ 2) ^ 2)⁻¹
  rw [radial] at eq
  --> eq : ∫ (x : Space), ((1 + ‖x‖ ^ 2) ^ 2)⁻¹ = 4 * π * (π / 4)
  exact ((HasIntegral.comp_smul
    ⟨.of_integral_ne_zero (eq.trans_ne (by positivity)), eq⟩ R⁻¹).const_mul (π ^ 2 * R ^ 3)⁻¹).congr
    (fun r => by simp [norm_smul, abs_of_pos pos, field]) (by simp [abs_of_pos pos, field])

namespace Gas

variable (G : Gas ν F)

/-- The one-body operators that `z` makes from an orbital `α` have squares of at most `C` times the
occupation of `α`, or twice that for the charge. -/
structure IsLocal (z : Space × Space → ℝ) (C : ℝ) : Prop where
  decays : Decays z
  bounded {s : ℝ} {α : Space → ℝ} (P : Space) : s ∈ Icc 0 1 → Decays α →
    G.FluctuationLE s (fun k => α k.2 * z (k.1, P + k.2 - k.1)) ((2 - s) * ∫ k, G.n k * α k ^ 2) C

/-- The bound for a single plane wave of a pair. It gives two products, with its cosine and its
sine. The cutoff `m` spares us a proof that a Fourier transform decays. -/
theorem fluctuationLE_wave (hs : s ∈ Icc 0 1) (hα : Decays α) (hf : Decays f) (m : ℝ) {ω : ℝ}
    (pos : 0 < ω) (φ : Space → ℝ) (hφ : Measurable φ := by fun_prop) :
    G.FluctuationLE s
      (fun k => ∫ x, cos (⟪k.1, x⟫ + φ k.2) * ((if ‖k.1‖ ≤ m then 1 else 0) * α k.2 * f x))
      (ω * ((2 - s) * ∫ k, G.n k * α k ^ 2)) ((2 * π) ^ 3 * ∫ x, f x ^ 2 / ω) := by
  have part (L : ℂ →L[ℝ] ℝ) := IsMultiplier.cutoff (w := fun q => L (hat (f ·) q))
    ⟨(L.continuous.comp (continuous_hat hf.integrable.ofReal)).measurable, _,
      fun q => L.le_opNorm_of_le (norm_hat_le _ q)⟩ m
  --> part : ∀ (L : ℂ →L[ℝ] ℝ), Decays fun x => if ‖x‖ ≤ m then L (hat (fun x => ↑(f x)) x) else 0
  have even := hα.cos_mul φ
  --> even : Decays fun x => cos (φ x) * α x
  have odd := hα.bdd_mul fun k => abs_sin_le_one (φ k)
  --> odd : Decays fun x => sin (φ x) * α x
  refine ((G.fluctuationLE_mul hs even (part Complex.reCLM) pos).add
    (G.fluctuationLE_mul hs odd (part Complex.imCLM) pos)).mono hs (fun k => ?_) ?_ ?_
  --> k : Space × Space
  --> ⊢ … = (if ‖k.1‖ ≤ m then Complex.reCLM (hat (fun x => ↑(f x)) k.1) else 0) * (cos (φ k.2) * α k.2) + (if ‖k.1‖ ≤ m then Complex.imCLM (hat (fun x => ↑(f x)) k.1) else 0) * (sin (φ k.2) * α k.2)
  · simp only [mul_left_comm (cos _), integral_const_mul, integral_cos_mul hf.integrable]
    --> ⊢ … * ((hat (fun x => ↑(f x)) k.1).re * cos (φ k.2) + (hat (fun x => ↑(f x)) k.1).im * sin (φ k.2)) = …
    split_ifs <;> simp [field]
  --> ⊢ ω * … = ω * ((2 - s) * ∫ (k : Space), G.n k * (cos (φ k) * α k) ^ 2) + ω * ((2 - s) * ∫ (k : Space), G.n k * (sin (φ k) * α k) ^ 2)
  · rw [← mul_add, ← mul_add,
      ← ((G.occupy even.sq.isMultiplier).add (G.occupy odd.sq.isMultiplier)).eq]
    --> ⊢ … = ω * ((2 - s) * ∫ (x : Space), G.n x * (cos (φ x) * α x) ^ 2 + G.n x * (sin (φ x) * α x) ^ 2)
    simp only [← mul_add, mul_pow, ← add_mul, cos_sq_add_sin_sq, one_mul]
  -- Plancherel's theorem bounds the functions of `q`.
  --> ⊢ (∫ (q : Space), (if ‖q‖ ≤ m then Complex.reCLM (hat (fun x => ↑(f x)) q) else 0) ^ 2) / ω + (∫ (q : Space), (if ‖q‖ ≤ m then Complex.imCLM (hat (fun x => ↑(f x)) q) else 0) ^ 2) / ω ≤ (2 * π) ^ 3 * ∫ (x : Space), f x ^ 2 / ω
  grw [← add_div, ((part _).sq.hasIntegral.add (part _).sq.hasIntegral).le
    (Sample.hasIntegral_inner_hat hf.integrable hf.isMultiplier hf.integrable hf.isMultiplier)
    fun q => ?_]
  --> ⊢ ((2 * π) ^ 3 * ∫ (p : Space), f p * f p) / ω ≤ (2 * π) ^ 3 * ∫ (x : Space), f x ^ 2 / ω
  · simp only [integral_div, sq, mul_div, le_refl]
  --> q : Space  ⊢ … + … ≤ ⟪hat (fun x => ↑(f x)) q, hat (fun x => ↑(f x)) q⟫
  split_ifs
  --> h✝ : ‖q‖ ≤ m  ⊢ … ^ 2 + … ^ 2 ≤ …
  exacts [by simp [Complex.sq_norm, Complex.normSq_apply, ← sq], by simp]

/-- A pair is local if its Fourier transform `ζ` has a finite norm for the weight `1 / w`. Here `w`
is any probability density, according to which the plane waves share the occupation. -/
theorem isLocal_of_waves (hz : Decays z) (hζ : Decays ζ)
    (eq : ∀ k, z k = ∫ r, cos (⟪k.1, r.2⟫ + ⟪k.2, r.1⟫ + θ) * ζ r) {w : Space → ℝ}
    (pos : ∀ r, 0 < w r) (hw : HasIntegral w 1) (hC : HasIntegral (fun r => ζ r ^ 2 / w r.1) C) :
    G.IsLocal z ((2 * π) ^ 3 * C) := .mk hz fun {s α} P hs hα => by
  --> ⊢ G.FluctuationLE s (fun k => α k.2 * z (k.1, P + k.2 - k.1)) ((2 - s) * ∫ (k : Space), G.n k * α k ^ 2) ((2 * π) ^ 3 * C)
  have decays :=
    ((hα.mul_prod hz).comp fun x : Triple => (x.2.2, x.2.1, x.1 + x.2.2 - x.2.1)).slice P
  --> decays : Decays fun y => α ((P, y).2.2, (P, y).2.1, (P, y).1 + (P, y).2.2 - (P, y).2.1).1 * z ((P, y).2.2, (P, y).2.1, (P, y).1 + (P, y).2.2 - (P, y).2.1).2
  refine .limit (decays.converges_cutoff (‖·.1‖)) decays fun m => ?_
  -- We integrate first over the distance between the two electrons of the pair.
  --> m : ℕ
  --> ⊢ G.FluctuationLE s (fun x => if ‖x.1‖ ≤ ↑m then α ((P, x).2.2, (P, x).2.1, (P, x).1 + (P, x).2.2 - (P, x).2.1).1 * z ((P, x).2.2, (P, x).2.1, (P, x).1 + (P, x).2.2 - (P, x).2.1).2 else 0) … ((2 * π) ^ 3 * C)
  have shear := hζ.comp fun r : Space × Space => (r.1, r.2 + r.1)
  --> shear : Decays fun x => ζ (x.1, x.2 + x.1)
  have family := ((((IsMultiplier.const (V := Space) 1).cutoff m).mul_prod hα).mul_prod shear).comp
      (fun x : ((Space × Space) × Space) × Space => (x.1.1, x.1.2, x.2))
    |>.cos_mul fun x => ⟪x.1.1.1, x.2⟫ + (⟪P + x.1.1.2, x.1.2⟫ + θ)
  --> family : Decays fun x => cos (⟪x.1.1.1, x.2⟫ + (⟪P + x.1.1.2, x.1.2⟫ + θ)) * ((if ‖(x.1.1, x.1.2, x.2).1.1‖ ≤ ↑m then 1 else 0) * α (x.1.1, x.1.2, x.2).1.2 * ζ ((x.1.1, x.1.2, x.2).2.1, (x.1.1, x.1.2, x.2).2.2 + (x.1.1, x.1.2, x.2).2.1))
  refine (FluctuationLE.integral family.integral (hw.mul_const _)
    ((hC.fubini.congr
      (fun r => integral_add_right_eq_self (fun x => ζ (r, x) ^ 2 / w r) r) rfl).const_mul _)
    fun r => G.fluctuationLE_wave hs hα (shear.slice r) m (pos r) (⟪P + ·, r⟫ + θ)).mono hs
    (fun k => ?_) (one_mul _).symm le_rfl
  --> k : Space × Space  ⊢ (long)
  obtain out | inside := (em (‖k.1‖ ≤ m)).symm
  --> out : ¬‖k.1‖ ≤ ↑m  ⊢ (long)
  · simp [out]
  --> inside : ‖k.1‖ ≤ ↑m  ⊢ (long)
  simp only [inside, ite_true, one_mul, mul_left_comm (cos _), integral_const_mul]
  --> ⊢ α k.2 * z (k.1, P + k.2 - k.1) = α k.2 * ∫ (a : Space) (a_1 : Space), cos (⟪k.1, a_1⟫ + (⟪P + k.2, a⟫ + θ)) * ζ (a, a_1 + a)
  rw [eq, ← (hζ.cos_mul _).hasIntegral.fubini.eq]
  --> ⊢ α k.2 * ∫ (x : Space) (y : Space), cos (⟪(k.1, P + k.2 - k.1).1, (x, y).2⟫ + ⟪(k.1, P + k.2 - k.1).2, (x, y).1⟫ + θ) * ζ (x, y) = …
  refine congrArg _ (congrArg _ (funext fun r => ?_))
  --> r : Space
  --> ⊢ ∫ (y : Space), cos (⟪(k.1, P + k.2 - k.1).1, (r, y).2⟫ + ⟪(k.1, P + k.2 - k.1).2, (r, y).1⟫ + θ) * ζ (r, y) = ∫ (a : Space), cos (⟪k.1, a⟫ + (⟪P + k.2, r⟫ + θ)) * ζ (r, a + r)
  rw [← integral_add_right_eq_self _ r]
  --> ⊢ ∫ (x : Space), cos (⟪(k.1, P + k.2 - k.1).1, (r, x + r).2⟫ + ⟪(k.1, P + k.2 - k.1).2, (r, x + r).1⟫ + θ) * ζ (r, x + r) ∂volume = …
  simp only [inner_add_right, inner_sub_left, add_add_sub_cancel, ← add_assoc]

/-- **A localised pair.** If `z` is even or odd, then either electron can be the one that we expand.
The mean of the two bounds involves only the sum of the squared distances from the origin. -/
theorem isLocal_of_parity (hz : Decays z) (hζ : Decays ζ) {l : ℕ} (pos : 0 < R)
    (eq : ∀ k, z k = ∫ r, cos (⟪k.1, r.1⟫ + ⟪k.2, r.2⟫ + θ) * ζ r)
    (parity : ∀ c d, z (d, c) = (-1) ^ l * z (c, d))
    (hC : HasIntegral (fun r => (1 + (1 + (‖r.1‖ ^ 2 + ‖r.2‖ ^ 2) / R ^ 2) ^ 2) * ζ r ^ 2) C) :
    G.IsLocal z (4 * π ^ 5 * R ^ 3 * C) := .mk hz fun P hs hα => by
  --> ⊢ G.FluctuationLE s✝ (fun k => α✝ k.2 * z (k.1, P + k.2 - k.1)) ((2 - s✝) * ∫ (k : Space), G.n k * α✝ k ^ 2) (4 * π ^ 5 * R ^ 3 * C)
  have norm {ζ : Space × Space → ℝ} (h : Decays ζ) :
      HasIntegral (fun r => ζ r ^ 2 / (π ^ 2 * R ^ 3 * (1 + ‖r.1‖ ^ 2 / R ^ 2) ^ 2)⁻¹) _ :=
    (h.sq.temperate_mul (Function.HasTemperateGrowth.comp
      (g := fun r : Space => π ^ 2 * R ^ 3 * (1 + ‖r‖ ^ 2 * (R ^ 2)⁻¹) ^ 2) (by fun_prop)
      (ContinuousLinearMap.fst ℝ Space Space).hasTemperateGrowth)).hasIntegral.congr
      (fun r => by simp [field]) rfl
  -- Share the occupation by a Lorentzian in the position of each electron in turn.
  --> norm : ∀ {ζ : Space × Space → ℝ}, Decays ζ → HasIntegral (fun r => ζ r ^ 2 / (π ^ 2 * R ^ 3 * (1 + ‖r.1‖ ^ 2 / R ^ 2) ^ 2)⁻¹) (∫ (x : Space × Space), ((fun r => π ^ 2 * R ^ 3 * (1 + ‖r‖ ^ 2 * (R ^ 2)⁻¹) ^ 2) ∘ ⇑(ContinuousLinearMap.fst ℝ Space Space)) x * ζ x ^ 2)
  have bound {ζ} (h : Decays ζ) (eq) := (G.isLocal_of_waves (θ := θ) hz h eq
    (fun _ => by positivity) (hasIntegral_lorentzian pos) (norm h)).bounded P hs hα
  --> bound : ∀ {ζ : Space × Space → ℝ}, Decays ζ → (∀ (k : Space × Space), z k = ∫ (r : Space × Space), cos (⟪k.1, r.2⟫ + ⟪k.2, r.1⟫ + θ) * ζ r) → G.FluctuationLE s✝ (fun k => α✝ k.2 * z (k.1, P + k.2 - k.1)) ((2 - s✝) * ∫ (k : Space), G.n k * α✝ k ^ 2) ((2 * π) ^ 3 * ∫ (x : Space × Space), ((fun r => π ^ 2 * R ^ 3 * (1 + ‖r‖ ^ 2 * (R ^ 2)⁻¹) ^ 2) ∘ ⇑(ContinuousLinearMap.fst ℝ Space Space)) x * ζ x ^ 2)
  have first := bound hζ.swap fun k => (eq k).trans (integral_prod_swap _).symm
  --> first : G.FluctuationLE s✝ (fun k => α✝ k.2 * z (k.1, P + k.2 - k.1)) ((2 - s✝) * ∫ (k : Space), G.n k * α✝ k ^ 2) ((2 * π) ^ 3 * ∫ (x : Space × Space), ((fun r => π ^ 2 * R ^ 3 * (1 + ‖r‖ ^ 2 * (R ^ 2)⁻¹) ^ 2) ∘ ⇑(ContinuousLinearMap.fst ℝ Space Space)) x * ζ (x.2, x.1) ^ 2)
  have second := bound (hζ.const_mul ((-1) ^ l)) fun k => by
    --> k : Space × Space
    --> ⊢ z k = ∫ (r : Space × Space), cos (⟪k.1, r.2⟫ + ⟪k.2, r.1⟫ + θ) * ((-1) ^ l * ζ r)
    simp only [parity k.2 k.1, eq (k.2, _), mul_left_comm (cos _), integral_const_mul, add_comm]
  -- The two weights add up to at most the one in `hC`.
  --> second : G.FluctuationLE s✝ (fun k => α✝ k.2 * z (k.1, P + k.2 - k.1)) ((2 - s✝) * ∫ (k : Space), G.n k * α✝ k ^ 2) ((2 * π) ^ 3 * ∫ (x : Space × Space), ((fun r => π ^ 2 * R ^ 3 * (1 + ‖r‖ ^ 2 * (R ^ 2)⁻¹) ^ 2) ∘ ⇑(ContinuousLinearMap.fst ℝ Space Space)) x * ((-1) ^ l * ζ x) ^ 2)
  have sum := (((norm hζ.swap).map Measure.measurePreserving_swap).add
    (norm (hζ.const_mul ((-1) ^ l)))).le (hC.const_mul (π ^ 2 * R ^ 3)) fun r => by
      --> r : Space × Space
      --> ⊢ ζ (r.swap.2, r.swap.1) ^ 2 / (π ^ 2 * R ^ 3 * (1 + ‖r.swap.1‖ ^ 2 / R ^ 2) ^ 2)⁻¹ + ((-1) ^ l * ζ r) ^ 2 / (π ^ 2 * R ^ 3 * (1 + ‖r.1‖ ^ 2 / R ^ 2) ^ 2)⁻¹ ≤ π ^ 2 * R ^ 3 * ((1 + (1 + (‖r.1‖ ^ 2 + ‖r.2‖ ^ 2) / R ^ 2) ^ 2) * ζ r ^ 2)
      simp only [Prod.swap, mul_pow, pow_right_comm _ l, neg_one_sq, one_pow, div_inv_eq_mul]
      --> ⊢ ζ (r.1, r.2) ^ 2 * (π ^ 2 * R ^ 3 * (1 + ‖r.2‖ ^ 2 / R ^ 2) ^ 2) + 1 * ζ r ^ 2 * … ≤ …
      exact sub_nonneg.1 (by ring_nf; /-> ⊢ 0 ≤ π ^ 2 * R ^ 3 * ‖r.1‖ ^ 2 * ‖r.2‖ ^ 2 * R⁻¹ ^ 4 * ζ r ^ 2 * 2 -/ positivity)
  --> sum : (∫ (x : Space × Space), ((fun r => π ^ 2 * R ^ 3 * (1 + ‖r‖ ^ 2 * (R ^ 2)⁻¹) ^ 2) ∘ ⇑(ContinuousLinearMap.fst ℝ Space Space)) x * ζ (x.2, x.1) ^ 2) + ∫ (x : Space × Space), ((fun r => π ^ 2 * R ^ 3 * (1 + ‖r‖ ^ 2 * (R ^ 2)⁻¹) ^ 2) ∘ ⇑(ContinuousLinearMap.fst ℝ Space Space)) x * ((-1) ^ l * ζ x) ^ 2 ≤ π ^ 2 * R ^ 3 * C
  replace sum := mul_le_mul_of_nonneg_left sum (pow_pos pi_pos 3).le
  --> sum : π ^ 3 * (… + …) ≤ π ^ 3 * (π ^ 2 * R ^ 3 * C)
  refine ⟨first.decays, by linarith [first.nonneg, second.nonneg], fun hB => ?_⟩
  --> hB : Decays B✝  ⊢ 2 * G.correlator s✝ … B✝ ≤ … + 4 * π ^ 5 * R ^ 3 * C * G.correlator s✝ B✝ B✝
  linarith [first.le hB, second.le hB, mul_le_mul_of_nonneg_right sum (G.correlator_nonneg hs hB)]

end Gas

end Jellium

end

end Jellium.Lower.Cusp.Local

section Jellium.Lower.Cusp.Fast

/-!
# `T2` for a kernel that creates fast electrons

The anticommutator of a cubic operator has a product in each of the three channels. Let the operator
destroy two slow electrons and create a fast one. Then only the ladder acts on slow electrons alone.
The other terms are fluctuations of charge and spin that start by destroying a fast electron, so
they are proportional to the number of those (`Gas.T2_fast`).
-/

open MeasureTheory Set
open scoped Shortcuts

noncomputable section

namespace Jellium

variable {ν F s C C' : ℝ} {t t' : Triple → ℝ} {μ μ' : Space × Space → ℝ} {d M : Space → ℝ}

/-- A cubic kernel as a one-body kernel, if the leg that it lacks has the momentum `P`. -/
abbrev atLeg (t : Triple → ℝ) (P : Space) (k : Space × Space) : ℝ := t (k.2, k.1, P + k.2 - k.1)

/-- The product of a cubic kernel with itself, in either channel of an electron and a hole. -/
def holeProduct (exchange : Bool) (t : Triple → ℝ) : TwoBody := fun a b c d =>
  ∫ p, t (cond exchange c d, b, p) * t (a, cond exchange d c, p)

theorem Decays.ladder (h : Decays t) : IsKernel (ladder t) :=
  (h.converges.contraction fun a b c d p => ((p, a, b), p, c, d)).decays_apply 0

theorem Decays.holeProduct (h : Decays t) (x : Bool) : IsKernel (holeProduct x t) :=
  (h.converges.contraction (fun a b c d p => ((cond x c d, b, p), a, cond x d c, p))
    (by cases x <;> dsimp only [cond] <;> substitution)).decays_apply 0

namespace Gas

variable (G : Gas ν F)

/-- The fluctuation of charge (`s = 0`) or spin (`s = 1`) that a cubic kernel measures. -/
def fluctuation (s : ℝ) (t : Triple → ℝ) : ℝ :=
  (∫ k, ∫ q, ∫ p, G.n k * t (k, q, p) ^ 2) +
    (1 - 4 / 3 * s) * G.Γ (holeProduct false t) - 2 / 3 * s * G.Γ (holeProduct true t)

/-- A fluctuation is an integral of squares of one-body operators. Both factors of a product
transfer the same momentum. So instead of the momentum of the line that joins them, we may integrate
over that of the missing leg. -/
theorem hasIntegral_fluctuation (ht : Decays t) (s : ℝ) :
    HasIntegral (fun P => G.correlator s (atLeg t P) (atLeg t P)) (G.fluctuation s t) := by
  have legs := ht.comp fun x : (Space × Space) × Space => (x.1.2, x.1.1, x.2 + x.1.2 - x.1.1)
  --> legs : Decays fun x => t (x.1.2, x.1.1, x.2 + x.1.2 - x.1.1)
  have one := (legs.mul legs).bdd_mul (G.abs_n_le ·.1.2)
  --> one : Decays fun x => G.n x.1.2 * (t (x.1.2, x.1.1, x.2 + x.1.2 - x.1.1) * t (x.1.2, x.1.1, x.2 + x.1.2 - x.1.1))
  have two (x) : HasIntegral (fun P => G.Γ (oneBodyProduct x (atLeg t P) (atLeg t P)))
      (G.Γ (holeProduct x t)) := by
    refine (G.Γ.hasIntegral ?_).congr (fun _ => rfl) (G.Γ.congr fun a b c d e => ?_)
    --> ⊢ Decays fun x_1 => onShell (oneBodyProduct x (atLeg t x_1.2) (atLeg t x_1.2)) x_1.1
    · exact (legs.mul_prod legs).comp (fun k : Triple × Space =>
          (((cond x k.1.2.2 k.1.2.1, k.1.2.1 + k.1.2.2 - k.1.1), k.2),
            (k.1.1, cond x k.1.2.1 k.1.2.2), k.2))
        (by cases x <;> dsimp only [cond] <;> substitution)
    --> a b c d : Space;  e : a + b = c + d
    --> ⊢ holeProduct x t a b c d = ∫ (r : Space), oneBodyProduct x (atLeg t r) (atLeg t r) a b c d
    have transfer : a - cond x d c = cond x c d - b := by
      cases x <;> simp [sub_eq_sub_iff_add_eq_add, e, add_comm]
    rw [holeProduct, ← integral_add_right_eq_self _ (cond x c d - b)]
    --> ⊢ ∫ (x_1 : Space), t (bif x then c else d, b, x_1 + ((bif x then c else d) - b)) * t (a, bif x then d else c, x_1 + ((bif x then c else d) - b)) ∂volume = …
    simp only [oneBodyProduct, atLeg, add_sub_assoc, mul_comm, transfer]
  refine ((one.hasIntegral_swap.congr (fun _ => rfl) ?_).add ((two _).const_mul _)).sub
    ((two _).const_mul _)
  --> ⊢ ∫ (k : Space) (q : Space) (p : Space), G.n k * t (k, q, p) ^ 2 = ∫ (p : Space × Space), ∫ (r : Space), G.n (p, r).1.2 * (t ((p, r).1.2, (p, r).1.1, (p, r).2 + (p, r).1.2 - (p, r).1.1) * t ((p, r).1.2, (p, r).1.1, (p, r).2 + (p, r).1.2 - (p, r).1.1)) ∂volume
  rw [← (one.integral.hasIntegral.map Measure.measurePreserving_swap).fubini.eq]
  --> ⊢ … = ∫ (x : Space) (y : Space) (p : Space), G.n ((x, y).swap, p).1.2 * (t (((x, y).swap, p).1.2, ((x, y).swap, p).1.1, ((x, y).swap, p).2 + ((x, y).swap, p).1.2 - ((x, y).swap, p).1.1) * t (((x, y).swap, p).1.2, ((x, y).swap, p).1.1, ((x, y).swap, p).2 + ((x, y).swap, p).1.2 - ((x, y).swap, p).1.1))
  refine congrArg _ (funext fun k => congrArg _ (funext fun q => ?_))
  --> k q : Space
  --> ⊢ ∫ (p : Space), G.n k * t (k, q, p) ^ 2 = ∫ (p : Space), G.n ((k, q).swap, p).1.2 * (t (((k, q).swap, p).1.2, ((k, q).swap, p).1.1, ((k, q).swap, p).2 + ((k, q).swap, p).1.2 - ((k, q).swap, p).1.1) * t (((k, q).swap, p).1.2, ((k, q).swap, p).1.1, ((k, q).swap, p).2 + ((k, q).swap, p).1.2 - ((k, q).swap, p).1.1))
  rw [← integral_add_right_eq_self _ (k - q)]
  --> ⊢ ∫ (x : Space), G.n k * t (k, q, x + (k - q)) ^ 2 ∂volume = …
  simp [add_sub_assoc, sq]

/-- `T2`, with all its products but the ladder written as fluctuations. -/
theorem T2_fluctuation (hd : IsMultiplier d) (ht : Decays t) :
    0 ≤ (∫ k, G.n k * d k ^ 2) + 2 * G.Γ (fun k₁ k₂ k₃ k₄ => d k₁ * t (k₂, k₃, k₄)) +
      G.Γ (ladder t) + G.fluctuation 0 (fun k => 2 * t (k.1, k.2.2, k.2.1) - t k) / 2 +
      3 / 2 * G.fluctuation 1 t := by
  have flip := ht.comp fun k : Triple => (k.1, k.2.2, k.2.1)
  --> flip : Decays fun x => t (x.1, x.2.2, x.2.1)
  have charge := (flip.const_mul 2).sub ht
  --> charge : Decays fun x => 2 * t (x.1, x.2.2, x.2.1) - t x
  have key := G.T2_two ht hd .zero .zero
  -- The fluctuations have twice the one-body term of `T2`, which is not negative.
  have sum {f : Triple → ℝ} (h : Decays f) := (h.bdd_mul (G.abs_n_le ·.1)).iterated
  --> sum : ∀ {f : Triple → ℝ}, Decays f → HasIntegral (fun x => G.n x.1 * f x) (∫ (a : Space) (b : Space) (c : Space), G.n (a, b, c).1 * f (a, b, c))
  have excess := ((sum charge.sq).add ((sum ht.sq).const_mul 3)).sub
    ((sum (ht.mul (ht.spinTrace (ν := 2)))).const_mul 2)
  have one := (excess.add (excess.comp fun k => (k.1, k.2.2, k.2.1))).nonneg fun ⟨k, p, q⟩ => by
    --> x✝ : Triple;  k p q : Space  ⊢ (long)
    unfold spinTrace
    linarith [show 0 ≤ G.n k * ((2 * t (k, p, q) - t (k, q, p)) ^ 2 + 3 * t (k, q, p) ^ 2) by
      positivity [G.n_nonneg k]]
  -- Their two-body terms are the same, as we see by completing the square of the charge.
  have less {v w : TwoBody} {x : ℝ} (r : ℝ) (hw : IsKernel w) (h : IsKernel v ∧ G.Γ v = x) :
      IsKernel (fun a b c d => v a b c d - r * w a b c d) ∧
      G.Γ (fun a b c d => v a b c d - r * w a b c d) = x - r * G.Γ w :=
    ⟨h.1.sub (hw.const_mul r), by rw [G.Γ.sub h.1 (hw.const_mul r), G.Γ.const_mul, h.2]⟩
  rw [(G.Γ.congr (v := channelProducts 2 t) fun a b c d _ => ?_).trans
    (less 1 (ht.holeProduct true) <| less (1 / 2) (ht.holeProduct false) <|
      less (-1 / 2) (charge.holeProduct false) ⟨ht.ladder, rfl⟩).2] at key
  · simp only [zero_pow two_ne_zero, mul_zero, zero_mul, integral_zero, fluctuation,
      integral_const_mul] at key one ⊢
    --> key : 0 ≤ (((0 + 0 + ∫ (k : Space), G.n k * d k ^ 2) + 0 + ν * (2 - ν) * (0 - 0) + ∫ (k : Space), G.n k * ∫ (p : Space) (q : Space), t (k, p, q) * spinTrace 2 t (k, p, q)) + 2 * ↑G.Γ fun k₁ k₂ k₃ k₄ => d k₁ * t (k₂, k₃, k₄)) + (↑G.Γ (ladder t) - -1 / 2 * ↑G.Γ (holeProduct false fun x => 2 * t (x.1, x.2.2, x.2.1) - t x) - 1 / 2 * ↑G.Γ (holeProduct false t) - 1 * ↑G.Γ (holeProduct true t))
    --> ⊢ 0 ≤ … + ((∫ (k : Space), G.n k * ∫ (a : Space) (a_1 : Space), (2 * t (k, a_1, a) - t (k, a, a_1)) ^ 2) + (1 - 0) * ↑G.Γ (holeProduct false …) - 0) / 2 + 3 / 2 * ((∫ (k : Space), G.n k * ∫ (a : Space) (a_1 : Space), t (k, a, a_1) ^ 2) + (1 - 4 / 3 * 1) * ↑G.Γ (holeProduct false t) - 2 / 3 * 1 * ↑G.Γ (holeProduct true t))
    linarith
  --> hd : IsMultiplier d✝;  a b c d : Space;  x✝ : a + b = c + d
  --> ⊢ channelProducts 2 t a b c d = ladder t a b c d - -1 / 2 * holeProduct false (fun x => 2 * t (x.1, x.2.2, x.2.1) - t x) a b c d - 1 / 2 * holeProduct false t a b c d - 1 * holeProduct true t a b c d
  have term {u v : Triple → ℝ} (h : Decays u) (h' : Decays v) :=
    (((h.slice d).slice b).mul ((h'.slice a).slice c)).hasIntegral
  --> term : ∀ {u v : Triple → ℝ}, Decays u → Decays v → HasIntegral (fun x => u (d, b, x) * v (a, c, x)) (∫ (x : Space), u (d, b, x) * v (a, c, x))
  have square := (term charge charge).eq.symm.trans
    ((((term flip flip).const_mul 4).add (term ht ht)
      |>.sub (((term flip ht).add (term ht flip)).const_mul 2)).congr (fun p => by ring) rfl).eq
  simp only [channelProducts, ladder, holeProduct, cond] at square ⊢
  --> square : ∫ (x : Space), (2 * t (d, x, b) - t (d, b, x)) * (2 * t (a, x, c) - t (a, c, x)) = ((4 * ∫ (x : Space), t (d, x, b) * t (a, x, c)) + ∫ (x : Space), t (d, b, x) * t (a, c, x)) - 2 * ((∫ (x : Space), t (d, x, b) * t (a, c, x)) + ∫ (x : Space), t (d, b, x) * t (a, x, c))
  --> ⊢ (long)
  linarith

/-! ### Fast kernels -/

/-- The kernel `t` turns a localised pair, of the norm `C`, into two electrons whose momenta have
the density `μ`. -/
structure IsFast (t : Triple → ℝ) (μ : Space × Space → ℝ) (C : ℝ) : Prop where
  decays : Decays t
  density : Decays μ
  bounded {s : ℝ} (P : Space) :
    s ∈ Icc 0 1 → G.FluctuationLE s (atLeg t P) ((2 - s) * ∫ k, G.n k * μ (P, k)) C

variable {G}

/-- A localised pair, times any function `α` of the outgoing momenta, is a fast kernel. -/
theorem IsLocal.isFast {z α : Space × Space → ℝ} (h : G.IsLocal z C) (hα : Decays α) :
    G.IsFast (onShell fun a b c d => α (a, b) * z (c, d)) (α · ^ 2) C :=
  ⟨hα.pairs h.decays, hα.sq, fun P hs =>
    (h.bounded P hs (hα.slice P)).mono hs (by simp [atLeg, onShell]) rfl le_rfl⟩

namespace IsFast

theorem nonneg (h : G.IsFast t μ C) : 0 ≤ C := (h.bounded (s := 0) 0 (by simp)).nonneg

theorem mono (h : G.IsFast t μ C) (ht : ∀ k, t' k = t k) (hμ : ∀ k, μ' k = μ k) (le : C ≤ C') :
    G.IsFast t' μ' C' :=
  funext ht ▸ funext hμ ▸
    ⟨h.decays, h.density, fun P hs => (h.bounded P hs).mono hs (fun _ => rfl) rfl le⟩

theorem const_mul (h : G.IsFast t μ C) (r : ℝ) : G.IsFast (r * t ·) μ (r ^ 2 * C) :=
  ⟨h.decays.const_mul r, h.density, fun P hs => (h.bounded P hs).const_mul r⟩

theorem add (h : G.IsFast t μ C) (h' : G.IsFast t' μ' C') :
    G.IsFast (fun k => t k + t' k) (fun k => μ k + μ' k) (C + C') := by
  refine ⟨h.decays.add h'.decays, h.density.add h'.density, fun P hs => ?_⟩
  --> P : Space;  hs : s✝ ∈ Icc 0 1
  --> ⊢ G.FluctuationLE s✝ (atLeg (fun k => t k + t' k) P) ((2 - s✝) * ∫ (k : Space), G.n k * (μ (P, k) + μ' (P, k))) (C + C')
  simpa only [mul_add, ((G.occupy (h.density.slice P).isMultiplier).add
      (G.occupy (h'.density.slice P).isMultiplier)).eq] using
    (h.bounded P hs).add (h'.bounded P hs)

theorem sum {ι : Type*} {S : Finset ι} {t : ι → Triple → ℝ} {μ : ι → Space × Space → ℝ} {C : ι → ℝ}
    (h : ∀ i ∈ S, G.IsFast (t i) (μ i) (C i)) :
    G.IsFast (∑ i ∈ S, t i ·) (∑ i ∈ S, μ i ·) (∑ i ∈ S, C i) := by
  induction S using Finset.cons_induction with
  --> h : ∀ i ∈ ∅, G.IsFast (t i) (μ i) (C i)
  --> ⊢ G.IsFast (fun x => ∑ i ∈ ∅, t i x) (fun x => ∑ i ∈ ∅, μ i x) (∑ i ∈ ∅, C i)
  | empty => exact ⟨.zero, .zero, fun _ _ => by simpa using! FluctuationLE.zero⟩
  --> i : ι;  h✝ : i ∉ S
  --> ih : (∀ i ∈ S, G.IsFast (t i) (μ i) (C i)) → G.IsFast (fun x => ∑ i ∈ S, t i x) (fun x => ∑ i ∈ S, μ i x) (∑ i ∈ S, C i)
  --> h : ∀ i_1 ∈ Finset.cons i S h✝, G.IsFast (t i_1) (μ i_1) (C i_1)
  --> ⊢ G.IsFast (fun x => ∑ i ∈ Finset.cons i S h✝, t i x) (fun x => ∑ i ∈ Finset.cons i S h✝, μ i x) (∑ i ∈ Finset.cons i S h✝, C i)
  | cons i S _ ih => simpa only [Finset.sum_cons] using (h i (by simp)).add (ih (by grind))

/-- The fluctuations need an electron where the kernel would create one. So they are at most a
multiple of `∫ n M`, if `M` bounds the distribution of that electron. -/
theorem fluctuation_le (h : G.IsFast t μ C) (hs : s ∈ Icc 0 1) (hM : IsMultiplier M)
    (le : ∀ k, ∫ P, μ (P, k) ≤ M k) : G.fluctuation s t ≤ (2 - s) * (∫ k, G.n k * M k) * C := by
  have sum := (G.decays_occupy h.density).hasIntegral
  --> sum : HasIntegral (fun k => G.n k.2 * μ k) (∫ (x : Space × Space), G.n x.2 * μ x)
  have := h.nonneg
  --> this : 0 ≤ C
  have : 0 ≤ 2 - s := by linarith [hs.2]
  grw [(G.hasIntegral_fluctuation h.decays s).le ((sum.fubini.const_mul _).mul_const _)
      (h.bounded · hs |>.correlator_le),
    (sum.map Measure.measurePreserving_swap).fubini.le (G.occupy hM) fun k => ?_]
  --> k : Space  ⊢ ∫ (y : Space), G.n (k, y).swap.2 * μ (k, y).swap ≤ G.n k * M k
  exact (integral_const_mul (G.n k) _).trans_le (mul_le_mul_of_nonneg_left (le k) (G.n_nonneg k))

end IsFast

/-- **`T2` for a fast kernel** with the singlet part `e` and the triplet part `o`. Of the terms that
are quadratic in the kernel, all but the ladder are replaced by a multiple of `∫ n M`. -/
theorem T2_fast {e o : Triple → ℝ} (hd : IsMultiplier d) (he : G.IsFast e μ C)
    (ho : G.IsFast o μ' C') (eq : ∀ k, t k = e k + o k)
    (swap : ∀ k : Triple, t (k.1, k.2.2, k.2.1) = e k - o k) (hM : IsMultiplier M)
    (le : ∀ k, ∫ P, μ (P, k) + μ' (P, k) ≤ M k) :
    0 ≤ (∫ k, G.n k * d k ^ 2) + 2 * G.Γ (fun k₁ k₂ k₃ k₄ => d k₁ * t (k₂, k₃, k₄)) +
      G.Γ (ladder t) + (5 * C + 21 * C') / 2 * ∫ k, G.n k * M k := by
  -- The spin has the kernel `e + o`, and the charge has `e - 3 o`. That gives the constants.
  have spin := (he.add ho).mono eq (fun _ => rfl) le_rfl
  --> spin : G.IsFast t (fun x => μ x + μ' x) (C + C')
  have charge := (he.add (ho.const_mul (-3))).mono (t' := fun k => 2 * t (k.1, k.2.2, k.2.1) - t k)
    (fun k => by linarith [eq k, swap k]) (fun _ => rfl) le_rfl
  --> charge : G.IsFast (fun k => 2 * t (k.1, k.2.2, k.2.1) - t k) (fun x => μ x + μ' x) (C + (-3) ^ 2 * C')
  linarith [G.T2_fluctuation hd spin.decays, charge.fluctuation_le (s := 0) (by simp) hM le,
    spin.fluctuation_le (s := 1) (by simp) hM le]

end Gas

end Jellium

end

end Jellium.Lower.Cusp.Fast

section Jellium.Lower.Cusp.Dyson

/-!
# Dyson's lemma from `T2`

Let a kernel `X` scatter a slow pair into a fast one. For two electrons with the kinetic energy `D`,
completing the square shows that `D + X + X†` is at least `-X† X / D`. In the gas we use `T2`, and
share `X` between the two fast electrons in proportion to `D`. If `D` is convex, then the worst case
is a pair at rest, so the result doesn't depend on the total momentum.

The other terms of `T2` need a third fast electron, and cost a little more kinetic energy.

We call `D` the *reserve*. The result is `Gas.dyson`, whose hypotheses are `IsReserve` and
`IsScattering`.
-/

open Finset MeasureTheory Real Jellium.Oscillator
open scoped Shortcuts

noncomputable section

namespace Jellium

variable {ν F ρ : ℝ} (G : Gas ν F) {X : TwoBody} {θ r : Space × Space → ℝ}

/-- Any multiples of the total and the relative momentum can serve as coordinates of a pair. -/
abbrev pairVectors (s t : ℝ) (k : Space × Space) : Space × Space :=
  (s • (k.1 + k.2), t • (k.1 - k.2))

theorem isSubstitution_pairVectors (s t : ℝ) (hs : s ≠ 0 := by positivity)
    (ht : t ≠ 0 := by positivity) : IsSubstitution (pairVectors s t) := by
  refine ⟨fun r x y => ?_, fun ⟨x, y⟩ h => ?_⟩
  --> r : ℝ;  x y : Space × Space
  --> ⊢ pairVectors s t (r • x + y) = r • pairVectors s t x + pairVectors s t y
  · refine Prod.ext ?_ ?_ <;> dsimp <;> module
  --> x✝ : Space × Space;  x y : Space;  h : pairVectors s t (x, y) = 0  ⊢ (x, y) = 0
  · obtain ⟨h, rfl⟩ : x + y = 0 ∧ x = y := by simpa [-smul_add, sub_eq_zero, hs, ht] using h
    --> ⊢ (x, x) = 0
    simpa [← two_smul ℝ] using h

/-! ### Sharing a kernel between its two electrons -/

/-- The cubic kernel that comes from `X`, if we multiply it by a function `θ` of its outgoing
momenta. -/
abbrev withShare (θ : Space × Space → ℝ) (X : TwoBody) : Triple → ℝ :=
  onShell fun a b c d => θ (a, b) * X a b c d

theorem IsMultiplier.withShare (h : IsMultiplier θ) (hX : IsKernel X) : Decays (withShare θ X) :=
  (h.comp fun k : Triple => (k.2.1 + k.2.2 - k.1, k.1)).mul hX

theorem IsMultiplier.of_sq_le (h : IsMultiplier r) (le : ∀ k, θ k ^ 2 ≤ r k)
    (hθ : Measurable θ := by fun_prop) : IsMultiplier θ :=
  have ⟨C, h⟩ := h.bounded
  ⟨hθ, √C, fun k => abs_le_sqrt ((le k).trans (le_of_abs_le (h k)))⟩

/-- In the channel of pairs, only the mean square of the two shares matters. -/
theorem Gas.Γ_ladder_le (hX : IsKernel X) (swap : ∀ a b c d, X b a d c = X a b c d)
    (hθ : IsMultiplier θ) (hr : IsMultiplier r) (le : ∀ k, θ k ^ 2 + θ k.swap ^ 2 ≤ 2 * r k ^ 2) :
    G.Γ (ladder (withShare θ X)) ≤ G.Γ (ladder (withShare r X)) := by
  -- Make up the difference with a third share, whose ladder is nonnegative by the condition P.
  have rest (k) := sq_sqrt (sub_nonneg.2 (le k))
  --> rest : ∀ (k : Space × Space), √(2 * r k ^ 2 - (θ k ^ 2 + θ k.swap ^ 2)) ^ 2 = 2 * r k ^ 2 - (θ k ^ 2 + θ k.swap ^ 2)
  have h₁ := hθ.withShare hX
  --> h₁ : Decays (withShare θ X)
  have h₂ := (hθ.comp Prod.swap).withShare hX
  --> h₂ : Decays (withShare (fun x => θ x.swap) X)
  have h₃ := ((hr.map (2 * · ^ 2)).of_sq_le
    (fun k => (rest k).trans_le (sub_le_self _ (by positivity)))
    (by have := hθ.measurable; have := hr.measurable; fun_prop)).withShare hX
  -- Exchanging the two electrons turns one of the first two shares into the other.
  --> h₃ : Decays (withShare (fun k => √(2 * r k ^ 2 - (θ k ^ 2 + θ k.swap ^ 2))) X)
  have same : G.Γ (ladder (withShare (θ ·.swap) X)) = G.Γ (ladder (withShare θ X)) :=
    (G.Γ_swap h₂.ladder).symm.trans <| G.Γ.congr fun a b c d e =>
      (integral_sub_left_eq_self _ _ (c + d)).symm.trans <| by
        --> a b c d : Space;  e : a + b = c + d
        --> ⊢ ∫ (x : Space), withShare (fun x => θ x.swap) X (c + d - x, b, a) * withShare (fun x => θ x.swap) X (c + d - x, d, c) ∂volume = ladder (withShare θ X) a b c d
        simp [ladder, withShare, onShell, add_comm b, add_comm d, e, swap (c + d - _)]
  have sum := G.Γ.add (v := fun a b c d => ladder _ a b c d + ladder _ a b c d)
    (h₁.ladder.add h₂.ladder) h₃.ladder
  --> sum : (↑G.Γ fun a b c d => ladder (withShare θ X) a b c d + ladder (withShare (fun x => θ x.swap) X) a b c d + ladder (withShare (fun k => √(2 * r k ^ 2 - (θ k ^ 2 + θ k.swap ^ 2))) X) a b c d) = (↑G.Γ fun a b c d => ladder (withShare θ X) a b c d + ladder (withShare (fun x => θ x.swap) X) a b c d) + ↑G.Γ (ladder (withShare (fun k => √(2 * r k ^ 2 - (θ k ^ 2 + θ k.swap ^ 2))) X))
  rw [G.Γ.add h₁.ladder h₂.ladder, same,
    G.Γ.congr (w := fun a b c d => 2 * ladder (withShare r X) a b c d), G.Γ.const_mul] at sum
  --> sum : 2 * ↑G.Γ (ladder (withShare r X)) = ↑G.Γ (ladder (withShare θ X)) + ↑G.Γ (ladder (withShare θ X)) + …
  · linarith [G.Γ_ladder_nonneg h₃]
  --> sum : … = ↑G.Γ (ladder (withShare θ X)) + ↑G.Γ (ladder (withShare θ X)) + …
  --> ⊢ ∀ (a b c d : Space), a + b = c + d → ladder (withShare θ X) a b c d + ladder (withShare (fun x => θ x.swap) X) a b c d + ladder (withShare (fun k => √(2 * r k ^ 2 - (θ k ^ 2 + θ k.swap ^ 2))) X) a b c d = 2 * ladder (withShare r X) a b c d
  intro a b c d e
  --> a b c d : Space;  e : a + b = c + d
  have term {t : Triple → ℝ} (h : Decays t) :=
    ((h.swap.slice (a, b)).mul (h.swap.slice (c, d))).hasIntegral
  --> term : ∀ {t : Triple → ℝ}, Decays t → HasIntegral (fun x => t (((a, b), x).2, ((a, b), x).1) * t (((c, d), x).2, ((c, d), x).1)) (∫ (x : Space), t (((a, b), x).2, ((a, b), x).1) * t (((c, d), x).2, ((c, d), x).1))
  refine (((term h₁).add (term h₂)).add (term h₃) |>.congr (fun p => ?_) rfl).eq.symm.trans
    (integral_const_mul ..)
  --> p : Space  ⊢ (long)
  simp only [withShare, onShell, e]
  linear_combination -X (c + d - p) p a b * X (c + d - p) p c d * rest (c + d - p, p)

/-! ### The hypotheses -/

/-- `D` is a bounded kinetic energy. A pair has at least twice `D'` of its relative momentum. -/
structure IsReserve (D D' : ℝ → ℝ) : Prop where
  bounded : IsMultiplier fun k : Space => D ‖k‖
  inverse : IsMultiplier fun k : Space => (D' ‖k‖)⁻¹
  pos (k : Space) : 0 < D ‖k‖ ∧ 0 < D' ‖k‖
  /-- For a convex, increasing `D` this would hold with `D' = D`. But `D` must be bounded. -/
  convex (a b : Space) : 2 * D' ‖(2⁻¹ : ℝ) • (a - b)‖ ≤ D ‖a‖ + D ‖b‖

/-- The scattering of the slow pairs `z` into fast pairs with the angular momentum `l`. -/
def scattering (l : ℕ) (f : ℝ → ℝ) (z : ℤ → Space × Space → ℝ) : TwoBody := fun a b c d =>
  ∑ m ∈ helicities l, f ‖(2⁻¹ : ℝ) • (a - b)‖ * harmonic l m ((2⁻¹ : ℝ) • (a - b)) * z m (c, d)

/-- The density of the relative momentum of those fast pairs, summed over the helicities. -/
def waveDensity (l : ℕ) (f : ℝ → ℝ) (r : ℝ) : ℝ := (2 * l + 1) * (f r ^ 2 * r ^ (2 * l))

/-- The scattering costs `I` in second order. The slow pairs have the norm `C`, even after they
give up a Gaussian in their total momentum. That Gaussian keeps both outgoing electrons fast. -/
structure IsScattering (D' : ℝ → ℝ) (ρ : ℝ) (l : ℕ) (f : ℝ → ℝ) (z : ℤ → Space × Space → ℝ)
    (I C : ℝ) : Prop where
  /-- The wave function of the fast pair decays. -/
  fast m : Decays fun k => f ‖k‖ * harmonic l m k
  /-- The wave function of the slow pair decays. -/
  slow m : Decays (z m)
  /-- The slow pair has the same parity under exchange as the fast one. -/
  parity m c d : z m (d, c) = (-1) ^ l * z m (c, d)
  /-- The energy of second order is at most `I`. -/
  cost : ∫ k : Space, f ‖k‖ ^ 2 / D' ‖k‖ * ‖k‖ ^ (2 * l) ≤ I
  /-- The Gaussian in the total momentum has a positive exponent. -/
  pos : 0 < ρ
  /-- The norms of the helicities add up to at most `C`. -/
  isLocal : ∃ c : ℤ → ℝ, ∑ m ∈ helicities l, c m ≤ C ∧
    ∀ m ∈ helicities l, G.IsLocal (fun k => exp (ρ * ‖k.1 + k.2‖ ^ 2) * z m k) (c m)

variable {D D' : ℝ → ℝ}

namespace IsScattering

variable {G} {l : ℕ} {f : ℝ → ℝ} {z : ℤ → Space × Space → ℝ} {I C : ℝ}
  (h : IsScattering G D' ρ l f z I C)
include h

theorem isKernel : IsKernel (scattering l f z) := .sum _ fun m _ => (h.fast m).relative (h.slow m)

theorem flip (a b c d : Space) :
    scattering l f z a b d c = (-1) ^ l * scattering l f z a b c d := by
  simp only [scattering, h.parity _ c, mul_sum, mul_left_comm]

theorem swap (a b c d : Space) : scattering l f z b a d c = scattering l f z a b c d := by
  rw [h.flip, scattering, scattering, mul_sum,
    show (2⁻¹ : ℝ) • (a - b) = (-1 : ℝ) • (2⁻¹ : ℝ) • (b - a) by module]
  --> ⊢ ∑ i ∈ helicities l, (-1) ^ l * (f ‖2⁻¹ • (b - a)‖ * Oscillator.harmonic l i (2⁻¹ • (b - a)) * z i (c, d)) = ∑ m ∈ helicities l, f ‖-1 • 2⁻¹ • (b - a)‖ * Oscillator.harmonic l m (-1 • 2⁻¹ • (b - a)) * z m (c, d)
  exact sum_congr rfl fun m _ => by rw [harmonic_smul _ _ (-1), neg_one_smul, norm_neg]; /-> m : ℤ;  x✝ : m ∈ helicities l  ⊢ (-1) ^ l * (f ‖2⁻¹ • (b - a)‖ * Oscillator.harmonic l m (2⁻¹ • (b - a)) * z m (c, d)) = f ‖2⁻¹ • (b - a)‖ * ((-1) ^ l * Oscillator.harmonic l m (2⁻¹ • (b - a))) * z m (c, d) -/ ring

/-- Any share of the scattering is a fast kernel, since each helicity is a function of the outgoing
momenta times a localised pair. -/
theorem isFast (hθ : IsMultiplier θ) :
    G.IsFast (withShare θ (scattering l f z)) (fun k =>
      θ k ^ 2 * exp (-ρ * ‖k.1 + k.2‖ ^ 2) ^ 2 * waveDensity l f ‖(2⁻¹ : ℝ) • (k.1 - k.2)‖) C := by
  obtain ⟨c, le, isLocal⟩ := h.isLocal
  --> c : ℤ → ℝ;  le : ∑ m ∈ helicities l, c m ≤ C
  --> isLocal : ∀ m ∈ helicities l, G.IsLocal (fun k => rexp (ρ * ‖k.1 + k.2‖ ^ 2) * z m k) (c m)
  have out (m) := hθ.mul <|
    ((Decays.gaussian h.pos).mul_prod (h.fast m)).comp _ (isSubstitution_pairVectors 1 2⁻¹)
  --> out : ∀ (m : ℤ), Decays fun x => θ x * (rexp (-ρ * ‖(pairVectors 1 2⁻¹ x).1‖ ^ 2) * (f ‖(pairVectors 1 2⁻¹ x).2‖ * Oscillator.harmonic l m (pairVectors 1 2⁻¹ x).2))
  refine .mono (.sum fun m hm => (isLocal m hm).isFast (out m)) (fun k => ?_) (fun k => ?_) le
  --> k : Triple
  --> ⊢ withShare θ (scattering l f z) k = ∑ i ∈ helicities l, onShell (fun a b c d => θ (a, b) * (rexp (-ρ * ‖(pairVectors 1 2⁻¹ (a, b)).1‖ ^ 2) * (f ‖(pairVectors 1 2⁻¹ (a, b)).2‖ * Oscillator.harmonic l i (pairVectors 1 2⁻¹ (a, b)).2)) * (rexp (ρ * ‖(c, d).1 + (c, d).2‖ ^ 2) * z i (c, d))) k
  · refine (mul_sum ..).trans (sum_congr rfl fun m _ => ?_)
    --> m : ℤ;  x✝ : m ∈ helicities l
    --> ⊢ θ (k.2.1 + k.2.2 - k.1, k.1) * (f ‖2⁻¹ • (k.2.1 + k.2.2 - k.1 - k.1)‖ * Oscillator.harmonic l m (2⁻¹ • (k.2.1 + k.2.2 - k.1 - k.1)) * z m (k.2.1, k.2.2)) = onShell (fun a b c d => θ (a, b) * (… * (f ‖(pairVectors 1 2⁻¹ (a, b)).2‖ * Oscillator.harmonic l m (pairVectors 1 2⁻¹ (a, b)).2)) * (… * z m (c, d))) k
    simp only [onShell, one_smul, sub_add_cancel, neg_mul, exp_neg]
    --> ⊢ … = θ (k.2.1 + k.2.2 - k.1, k.1) * ((rexp (ρ * ‖k.2.1 + k.2.2‖ ^ 2))⁻¹ * (f ‖2⁻¹ • (k.2.1 + k.2.2 - k.1 - k.1)‖ * Oscillator.harmonic l m (2⁻¹ • (k.2.1 + k.2.2 - k.1 - k.1)))) * (rexp (ρ * ‖k.2.1 + k.2.2‖ ^ 2) * z m (k.2.1, k.2.2))
    field
  --> k : Space × Space
  --> ⊢ … = ∑ i ∈ helicities l, (θ k * (rexp (-ρ * ‖(pairVectors 1 2⁻¹ k).1‖ ^ 2) * (f ‖(pairVectors 1 2⁻¹ k).2‖ * Oscillator.harmonic l i (pairVectors 1 2⁻¹ k).2))) ^ 2
  · rw [waveDensity, pow_mul, mul_left_comm (_ + _), ← zonal_self]
    --> ⊢ … * (f ‖2⁻¹ • (k.1 - k.2)‖ ^ 2 * zonal l (2⁻¹ • (k.1 - k.2)) (2⁻¹ • (k.1 - k.2))) = …
    simp only [one_smul, mul_pow, ← mul_sum, zonal, ← sq, mul_assoc]

end IsScattering

variable {f : ℕ → ℝ → ℝ} {I C : ℕ → ℝ} {z : ℕ → ℤ → Space × Space → ℝ} (hD : IsReserve D D')
  (h : ∀ l ∈ range 2, IsScattering G D' ρ l (f l) (z l) (I l) (C l))
include hD h

/-! ### The lemma -/

/-- The ladder of the scattering is at most `∑ I |z⟩ ⟨z|`, since the partial waves don't
interfere. -/
theorem Gas.Γ_ladder_scattering :
    G.Γ (ladder (withShare (fun k => √(D' ‖(2⁻¹ : ℝ) • (k.1 - k.2)‖)⁻¹)
        fun a b c d => ∑ l ∈ range 2, scattering l (f l) (z l) a b c d)) ≤
      G.Γ fun a b c d =>
        ∑ l ∈ range 2, ∑ m ∈ helicities l, I l * (z l m (a, b) * z l m (c, d)) := by
  let s := (range 2).sigma helicities
  replace h (t) (ht : t ∈ s) := h t.1 (mem_sigma.1 ht).1
  --> h : ∀ t ∈ s, IsScattering G D' ρ t.fst (f t.fst) (z t.fst) (I t.fst) (C t.fst)
  have mean (I : ℕ → ℝ) :=
    G.Γ.sum s (w := fun t a b c d => I t.1 * (z t.1 t.2 (a, b) * z t.1 t.2 (c, d)))
      fun t ht => (((h t ht).slow _).pairs ((h t ht).slow _)).const_mul _
  -- Different partial waves are orthogonal, so each just gives its own pair square.
  --> mean : ∀ (I : ℕ → ℝ), (↑G.Γ fun a b c d => ∑ i ∈ s, I i.fst * (z i.fst i.snd (a, b) * z i.fst i.snd (c, d))) = ∑ i ∈ s, ↑G.Γ fun a b c d => I i.fst * (z i.fst i.snd (a, b) * z i.fst i.snd (c, d))
  let J (l) := ∫ k : Space, f l ‖k‖ ^ 2 / D' ‖k‖ * ‖k‖ ^ (2 * l)
  have overlap (t) (ht : t ∈ s) (t' ht') : HasIntegral _ (if t = t' then J t.1 else 0) :=
    (hD.inverse.mul (((h t ht).fast t.2).mul ((h t' ht').fast t'.2))).hasIntegral.congr
      (fun _ => rfl) <| by
        --> t : (_ : ℕ) × ℤ;  ht : t ∈ s;  t' : (_ : ℕ) × ℤ;  ht' : t' ∈ s
        --> ⊢ (if t = t' then J t.fst else 0) = ∫ (x : Space), (D' ‖x‖)⁻¹ * (f t.fst ‖x‖ * Oscillator.harmonic t.fst t.snd x * (f t'.fst ‖x‖ * Oscillator.harmonic t'.fst t'.snd x))
        have := integral_harmonic_mul (mem_helicities.1 (mem_sigma.1 ht).2) t'.1 t'.2
          fun r => f t.1 r * f t'.1 r / D' r
        --> this : ∫ (x : Space), f t.fst ‖x‖ * f t'.fst ‖x‖ / D' ‖x‖ * (Oscillator.harmonic t.fst t.snd x * Oscillator.harmonic t'.fst t'.snd x) = if t.fst = t'.fst ∧ t.snd = t'.snd then ∫ (x : Space), f t.fst ‖x‖ * f t'.fst ‖x‖ / D' ‖x‖ * ‖x‖ ^ (2 * t.fst) else 0
        refine .trans (by simp +contextual [Sigma.ext_iff, J, sq]) (this.symm.trans ?_)
        --> ⊢ ∫ (x : Space), f t.fst ‖x‖ * f t'.fst ‖x‖ / D' ‖x‖ * (Oscillator.harmonic t.fst t.snd x * Oscillator.harmonic t'.fst t'.snd x) = …
        exact congrArg _ (funext fun _ => by ring)
  --> overlap : ∀ t ∈ s, ∀ t' ∈ s, HasIntegral (fun x => (D' ‖x‖)⁻¹ * (f t.fst ‖x‖ * Oscillator.harmonic t.fst t.snd x * (f t'.fst ‖x‖ * Oscillator.harmonic t'.fst t'.snd x))) (if t = t' then J t.fst else 0)
  simp only [scattering, sum_sigma']
  --> ⊢ ↑G.Γ (ladder (withShare … fun a b c d => ∑ x ∈ (range 2).sigma helicities, f x.fst ‖2⁻¹ • (a - b)‖ * Oscillator.harmonic x.fst x.snd (2⁻¹ • (a - b)) * z x.fst x.snd (c, d))) ≤ ↑G.Γ fun a b c d => ∑ x ∈ (range 2).sigma helicities, I x.fst * (z x.fst x.snd (a, b) * z x.fst x.snd (c, d))
  refine ((G.Γ.congr fun a b c d e => ?_).trans (mean J)).trans_le
    ((sum_le_sum fun t ht => ?_).trans_eq (mean I).symm)
  --> a b c d : Space;  e : a + b = c + d
  --> ⊢ ladder … a b c d = ∑ i ∈ s, J i.fst * (z i.fst i.snd (a, b) * z i.fst i.snd (c, d))
  · refine (integral_sub_left_eq_self _ _ ((2⁻¹ : ℝ) • (c + d))).symm.trans (HasIntegral.congr
      (.sum fun t ht =>
        .sum fun t' ht' => (overlap t ht t' ht').mul_const (z t.1 t.2 (a, b) * z t'.1 t'.2 (c, d)))
      (fun k => ?_) (by simp +contextual)).eq
    --> k : Space  ⊢ (long)
    have half (K : Space) : (2⁻¹ : ℝ) • (K - ((2⁻¹ : ℝ) • K - k) - ((2⁻¹ : ℝ) • K - k)) = k := by
      module
    simp only [withShare, onShell, e, half]
    rw [mul_mul_mul_comm, mul_self_sqrt (inv_pos.2 (hD.pos k).2).le, sum_mul_sum]
    simp only [mul_sum]
    exact sum_congr rfl fun _ _ => sum_congr rfl fun _ _ => by ring
  --> t : (_ : ℕ) × ℤ;  ht : t ∈ s
  --> ⊢ (↑G.Γ fun a b c d => J t.fst * (z t.fst t.snd (a, b) * z t.fst t.snd (c, d))) ≤ ↑G.Γ fun a b c d => I t.fst * (z t.fst t.snd (a, b) * z t.fst t.snd (c, d))
  · simpa only [G.Γ.const_mul] using
      mul_le_mul_of_nonneg_right (h t ht).cost (G.Γ_pairs_nonneg ((h t ht).slow _))

/-- **Dyson's lemma**, for `s` and `p` waves. Adding the scattering and its energy of second order
to a kernel `w` lowers the mean by at most the reserve, plus a multiple of `∫ n M`. Of the two fast
electrons, `a` pays and `b` doesn't. The function `M` bounds the distribution of `b`. -/
theorem Gas.dyson {w : TwoBody} (hw : IsKernel w) {M : Space → ℝ} (hM : IsMultiplier M)
    (envelope : ∀ b, ∫ a, 4 * D ‖a‖ / (D ‖a‖ + D ‖b‖) ^ 2 * exp (-ρ * ‖a + b‖ ^ 2) ^ 2 *
      ∑ l ∈ range 2, waveDensity l (f l) ‖(2⁻¹ : ℝ) • (a - b)‖ ≤ M b) :
    G.Γ w ≤ G.Γ (fun a b c d => w a b c d + (2 * ∑ l ∈ range 2, scattering l (f l) (z l) a b c d +
        ∑ l ∈ range 2, ∑ m ∈ helicities l, I l * (z l m (a, b) * z l m (c, d)))) +
      (∫ k, G.n k * D ‖k‖) + (5 * C 0 + 21 * C 1) / 2 * ∫ k, G.n k * M k := by
  let X : TwoBody := fun a b c d => ∑ l ∈ range 2, scattering l (f l) (z l) a b c d
  -- The two fast electrons share the scattering in proportion to their reserves.
  let θ (k : Space × Space) := 2 * √(D ‖k.1‖) / (D ‖k.1‖ + D ‖k.2‖)
  have hX : IsKernel X := .sum _ fun l hl => (h l hl).isKernel
  have swap (a b c d) : X b a d c = X a b c d := sum_congr rfl fun l hl => (h l hl).swap ..
  have root (k) := sq_sqrt (hD.pos k).1.le
  --> root : ∀ (k : Space), √(D ‖k‖) ^ 2 = D ‖k‖
  have square (k) : θ k ^ 2 = 4 * D ‖k.1‖ / (D ‖k.1‖ + D ‖k.2‖) ^ 2 := by
    norm_num [θ, div_pow, mul_pow, root]
  have hr := (hD.inverse.map (√·)).comp fun k : Space × Space => (2⁻¹ : ℝ) • (k.1 - k.2)
  -- By convexity, the shares cost no more than the reserve at the relative momentum allows.
  --> hr : IsMultiplier fun x => √(D' ‖2⁻¹ • (x.1 - x.2)‖)⁻¹
  have le (k) : θ k ^ 2 + θ k.swap ^ 2 ≤ 2 * √(D' ‖(2⁻¹ : ℝ) • (k.1 - k.2)‖)⁻¹ ^ 2 := by
    have := (hD.pos ((2⁻¹ : ℝ) • (k.1 - k.2))).2
    --> this : 0 < D' ‖2⁻¹ • (k.1 - k.2)‖
    grw [sq_sqrt (by positivity), (le_div_iff₀' two_pos).2 (hD.convex ..), square, square]
    --> ⊢ 4 * D ‖k.1‖ / (D ‖k.1‖ + D ‖k.2‖) ^ 2 + 4 * D ‖k.swap.1‖ / (D ‖k.swap.1‖ + D ‖k.swap.2‖) ^ 2 ≤ 2 * ((D ‖k.1‖ + D ‖k.2‖) / 2)⁻¹
    exact le_of_eq (by rw [Prod.swap, add_comm (D ‖k.2‖)]; /-> ⊢ … + 4 * D ‖(k.2, k.1).1‖ / (D ‖(k.2, k.1).2‖ + D ‖k.2‖) ^ 2 = 2 * ((D ‖k.1‖ + D ‖k.2‖) / 2)⁻¹ -/ field)
  have hθ : IsMultiplier θ :=
    (hr.map (2 * · ^ 2)).of_sq_le (fun k => le_of_add_le_of_nonneg_left (le k) (sq_nonneg _)) <|
      have one := hD.bounded.measurable.comp (measurable_fst (β := Space))
      (one.sqrt.const_mul 2).div (one.add (hD.bounded.measurable.comp measurable_snd))
  -- Apply T2 to one share, with the reserve as its gap.
  have key := G.T2_fast (t := withShare θ X) (hD.bounded.map (√·)) ((h 0 (by simp)).isFast hθ)
    ((h 1 (by simp)).isFast hθ) (by simp [withShare, onShell, X, sum_range_succ, mul_add])
    (fun ⟨k, p, q⟩ => by simp [withShare, onShell, X, sum_range_succ, mul_add, add_comm q,
      (h 0 (by simp)).flip _ _ p, (h 1 (by simp)).flip _ _ p, sub_eq_add_neg])
    hM (by simpa [square, sum_range_succ, mul_add] using envelope)
  -- The linear terms of the two shares add up to the whole scattering.
  --> key : 0 ≤ ((∫ (k : Space), G.n k * √(D ‖k‖) ^ 2) + 2 * ↑G.Γ fun k₁ k₂ k₃ k₄ => √(D ‖k₁‖) * withShare θ X (k₂, k₃, k₄)) + ↑G.Γ (ladder (withShare θ X)) + (5 * C 0 + 21 * C 1) / 2 * ∫ (k : Space), G.n k * M k
  have linear : IsKernel fun a b c d => √(D ‖a‖) * withShare θ X (b, c, d) :=
    ((hD.bounded.map (√·)).comp fun k : Triple => k.2.1 + k.2.2 - k.1).mul (hθ.withShare hX)
  have shares := G.Γ.add linear (isKernel_swap linear)
  --> shares : (↑G.Γ fun a b c d => √(D ‖a‖) * withShare θ X (b, c, d) + √(D ‖b‖) * withShare θ X (a, d, c)) = (↑G.Γ fun a b c d => √(D ‖a‖) * withShare θ X (b, c, d)) + ↑G.Γ fun a b c d => √(D ‖b‖) * withShare θ X (a, d, c)
  have second : IsKernel fun a b c d =>
      ∑ l ∈ range 2, ∑ m ∈ helicities l, I l * (z l m (a, b) * z l m (c, d)) :=
    .sum _ fun l hl => .sum _ fun m _ => (((h l hl).slow m).pairs ((h l hl).slow m)).const_mul _
  rw [G.Γ_swap linear, G.Γ.congr (w := fun a b c d => 2 * X a b c d) fun a b c d e => ?_] at shares
  --> shares : (↑G.Γ fun a b c d => 2 * X a b c d) = … + ↑G.Γ fun a b c d => √(D ‖a‖) * withShare θ X (b, c, d)
  · rw [G.Γ.add hw (by exact (hX.const_mul 2).add second), G.Γ.add (by exact hX.const_mul 2) second]
    --> ⊢ ↑G.Γ w ≤ (↑G.Γ w + ((↑G.Γ fun a b c d => …) + ↑G.Γ fun a b c d => …) + ∫ (k : Space), G.n k * D ‖k‖) + …
    simp only [root] at key
    --> key : 0 ≤ ((∫ (k : Space), G.n k * D ‖k‖) + …) + ↑G.Γ (ladder (withShare θ X)) + …
    linarith [G.Γ_ladder_le hX swap hθ hr le, G.Γ_ladder_scattering hD h]
  --> shares : … = … + ↑G.Γ fun a b c d => √(D ‖a‖) * withShare θ X (b, c, d);  a b c d : Space
  --> e : a + b = c + d
  --> ⊢ √(D ‖a‖) * withShare θ X (b, c, d) + √(D ‖b‖) * withShare θ X (a, d, c) = 2 * X a b c d
  simp only [withShare, onShell, θ, add_comm d, ← e, add_sub_cancel_right, add_sub_cancel_left,
    swap a]
  --> ⊢ √(D ‖a‖) * (2 * √(D ‖a‖) / (D ‖a‖ + D ‖b‖) * X a b c d) + √(D ‖b‖) * (2 * √(D ‖b‖) / (D ‖b‖ + D ‖a‖) * X a b c d) = 2 * X a b c d
  grind [root a, root b, hD.pos a, hD.pos b]

end Jellium

end

end Jellium.Lower.Cusp.Dyson

/-!
----------------------------------------------------------------------------------------------------
# Chapter 28. The squares in a finite basis

At each transfer the diagrams are products of matrices. They are entire in the transfer, so finitely
many *nodes* are enough.

* `Parquet.Operators`: The squares as products of matrices
* `Parquet.Sampling`: From finitely many transfers to all
* `Parquet.Spheres`: From one channel to the others
* `Parquet.Radials`: Sums of radial functions
* `Parquet.Twins`: The projection on a guess at the occupations
* `Parquet.Growth`: The tails are entire functions of the transfer
-/

section Jellium.Lower.Parquet.Operators

/-!
# The squares as products of matrices

With its transfer on the axis, a kernel is an `operator` with one finite matrix for each helicity.
A product of two kernels is the product of their matrices with that of the weight. So the weight
needn't be smooth, and the product needs no more orbitals than its factors.

* `Expands.eq_operator` gives the matrices of a kernel, and `HasGram.integral_mul` multiplies them.
* `tailOf_eq` and `selfEnergyOf_eq` are the formulas that the checker evaluates.
* `multipole_diagonalOf` gives the *diagonal* of an operator. For a tail, that is where the transfer
  of another channel is zero.
-/

open Finset MeasureTheory Jellium.Oscillator
open scoped Shortcuts

noncomputable section

namespace Jellium.Parquet

variable {K m : ℕ} {b c : Subshell} {X Y L G : Blocks} {f g l : Triple → ℝ} {Q : Space}

/-- The subshells that occur in kernels of order `K`, and have the helicity `m`. -/
def keptSubshells (K m : ℕ) : Finset Subshell := {b ∈ subshells K | m ≤ b.2 ∧ b.1 + b.2 ≤ K}

@[simp, grind =] theorem mem_keptSubshells : b ∈ keptSubshells K m ↔ m ≤ b.2 ∧ b.1 + b.2 ≤ K := by
  grind [keptSubshells]

/-- The kernel of the operator with the matrices `X`. The entry `X m b c` joins the subshells `b`
and `c`, at both helicities `m` and `-m`. -/
def operator (K : ℕ) (X : Blocks) (k : Space × Space) : ℝ :=
  ∑ m ∈ helicities K, ∑ b ∈ keptSubshells K m.natAbs, ∑ c ∈ keptSubshells K m.natAbs,
    X m.natAbs b c * (orbital b.1 b.2 m k.1 * orbital c.1 c.2 m k.2)

theorem operator_eq (K : ℕ) (X : Blocks) (k : Space × Space) :
    operator K X k =
      ∑ b ∈ keptSubshells K 0, ∑ c ∈ keptSubshells K 0, ∑ m ∈ helicities (min b.2 c.2),
        X m.natAbs b c * (orbital b.1 b.2 m k.1 * orbital c.1 c.2 m k.2) :=
  (sum_comm' (s' := (helicities ·.2)) (by grind)).trans
    (sum_congr rfl fun _ _ => sum_comm' (by grind))

theorem operator_congr
    (h : ∀ m, ∀ b ∈ keptSubshells K m, ∀ c ∈ keptSubshells K m, X m b c = Y m b c) :
    operator K X = operator K Y :=
  funext fun _ => by simp +contextual only [operator, h]

theorem operator_add (k : Space × Space) :
    operator K X k + operator K Y k = operator K (fun m b c => X m b c + Y m b c) k := by
  simp only [operator, add_mul, sum_add_distrib]

theorem mul_operator (r : ℝ) (k : Space × Space) :
    r * operator K X k = operator K (fun m b c => r * X m b c) k := by
  simp only [operator, mul_sum, mul_assoc]

theorem operator_swap (x y : Space) :
    operator K X (y, x) = operator K (fun m b c => X m c b) (x, y) :=
  sum_congr rfl fun _ _ => sum_comm.trans (by simp only [mul_comm (orbital _ _ _ x)])

theorem operator_neg_left (x y : Space) :
    operator K X (-x, y) = operator K (fun m b c => (-1) ^ b.2 * X m b c) (x, y) := by
  simp only [operator, orbital, norm_neg]
  congr! 3
  --> x✝² : ℤ;  a✝² : x✝² ∈ helicities K;  x✝¹ : Subshell;  a✝¹ : x✝¹ ∈ keptSubshells K x✝².natAbs
  --> x✝ : Subshell;  a✝ : x✝ ∈ keptSubshells K x✝².natAbs
  --> ⊢ X x✝².natAbs x✝¹ x✝ * (profile x✝¹.1 x✝¹.2 (‖x‖ ^ 2) * Oscillator.harmonic x✝¹.2 x✝² (-x) * (profile x✝.1 x✝.2 (‖y‖ ^ 2) * Oscillator.harmonic x✝.2 x✝² y)) = (-1) ^ x✝¹.2 * X x✝².natAbs x✝¹ x✝ * (profile x✝¹.1 x✝¹.2 (‖x‖ ^ 2) * Oscillator.harmonic x✝¹.2 x✝² x * (profile x✝.1 x✝.2 (‖y‖ ^ 2) * Oscillator.harmonic x✝.2 x✝² y))
  rw [← neg_one_smul ℝ x, harmonic_smul]
  --> ⊢ X x✝².natAbs x✝¹ x✝ * (profile x✝¹.1 x✝¹.2 (‖x‖ ^ 2) * ((-1) ^ x✝¹.2 * Oscillator.harmonic x✝¹.2 x✝² x) * …) = …
  ring

theorem operator_neg_right (x y : Space) :
    operator K X (x, -y) = operator K (fun m b c => (-1) ^ c.2 * X m b c) (x, y) := by
  rw [operator_swap, operator_neg_left, operator_swap]

theorem decays_operator (K : ℕ) (X : Blocks) : Decays (operator K X) :=
  .sum _ fun _ _ => .sum _ fun _ _ => .sum _ fun _ _ =>
    ((decays_orbital ..).mul_prod (decays_orbital ..)).const_mul _

/-- A transfer along the axis conserves the helicity. -/
theorem _root_.Jellium.Oscillator.Expands.eq_operator {C : Coeffs} (h : Expands K f C) (q : ℝ)
    (k : Space × Space) : f (q • polarAxis, k) = operator K (onAxis K C q) k := by
  have zero {m b c} (out : ¬(b ∈ keptSubshells K m ∧ c ∈ keptSubshells K m)) :
      onAxis K C q m b c = 0 := by
    by_cases low : b.2 < m ∨ c.2 < m
    --> low : b.2 < m ∨ c.2 < m
    exacts [axial_eq_zero low, h.axial_eq_zero _ _ (by grind)]
  rw [h.apply_polarAxis, wave, operator,
    sum_comm' (s' := (helicities ·.2)) (t' := keptSubshells K 0) (s := helicities K) (by grind),
    eq_comm]
  --> ⊢ ∑ y ∈ keptSubshells K 0, ∑ x ∈ helicities y.2, ∑ c ∈ keptSubshells K x.natAbs, onAxis K C q x.natAbs y c * (orbital y.1 y.2 x k.1 * orbital c.1 c.2 x k.2) = ∑ a ∈ subshells K, ∑ m ∈ helicities a.2, row K (onAxis K C q) a m k.2 * orbital a.1 a.2 m k.1
  refine sum_subset_zero_on_sdiff (filter_subset ..) (fun b hb => ?_)
      fun b _ => sum_congr rfl fun m _ => ?_ <;>
    simp only [row, sum_mul]
  --> b : Subshell;  hb : b ∈ subshells K \ keptSubshells K 0
  --> ⊢ ∑ m ∈ helicities b.2, ∑ i ∈ subshells K, onAxis K C q m.natAbs b i * orbital i.1 i.2 m k.2 * orbital b.1 b.2 m k.1 = 0
  · exact sum_eq_zero fun _ _ => sum_eq_zero fun _ _ => by rw [zero (by grind)]; /-> x✝³ : ℤ;  x✝² : x✝³ ∈ helicities b.2;  x✝ : x✝¹ ∈ subshells K  ⊢ 0 * orbital x✝¹.1 x✝¹.2 x✝³ k.2 * orbital b.1 b.2 x✝³ k.1 = 0 -/ ring
  --> b : Subshell;  x✝¹ : b ∈ keptSubshells K 0;  m : ℤ;  x✝ : m ∈ helicities b.2
  --> ⊢ ∑ c ∈ keptSubshells K m.natAbs, onAxis K C q m.natAbs b c * (orbital b.1 b.2 m k.1 * orbital c.1 c.2 m k.2) = ∑ i ∈ subshells K, onAxis K C q m.natAbs b i * orbital i.1 i.2 m k.2 * orbital b.1 b.2 m k.1
  · exact sum_subset_zero_on_sdiff (filter_subset ..) (fun _ _ => by rw [zero (by grind)]; /-> x✝ : x✝¹ ∈ subshells K \ keptSubshells K m.natAbs  ⊢ 0 * orbital x✝¹.1 x✝¹.2 m k.2 * orbital b.1 b.2 m k.1 = 0 -/ ring)
      fun _ _ => by ring

/-! ### The matrices of a weight -/

/-- The weight `w` conserves the helicity, and has the matrices `G`. -/
def HasGram (w : Space → ℝ) (G : Blocks) : Prop :=
  ∀ (b c : Subshell) (m m' : ℤ), m.natAbs ≤ b.2 →
    HasIntegral (fun z => w z * (orbital b.1 b.2 m z * orbital c.1 c.2 m' z))
      (if m = m' then G m.natAbs b c else 0)

/-- The identity, which is the matrix of the weight `1`. -/
def identityBlocks : Blocks := fun _ b c => if b = c then 1 else 0

theorem hasGram_one : HasGram (fun _ => 1) identityBlocks := fun b c m m' hm =>
  ((decays_orbital ..).mul (decays_orbital ..)).hasIntegral.congr (fun _ => one_mul _)
    (by rw [integral_orbital_mul hm, identityBlocks]; /-> ⊢ (if m = m' then if b = c then 1 else 0 else 0) = if b.2 = c.2 ∧ m = m' ∧ b.1 = c.1 then 1 else 0 -/ grind)

/-- The matrices of `w (√2 • ·)`. -/
def gramOf (w : Space → ℝ) : Blocks := fun m b c => (∫ x, w x * product b c m m x) / √2 ^ 3

/-- An axial weight conserves the helicity. -/
theorem _root_.Jellium.Oscillator.IsAxialWeight.hasGram {w : Space → ℝ} (h : IsAxialWeight w) :
    HasGram (fun z => w (√2 • z)) (gramOf w) := fun b c m m' _ =>
  ⟨((h.comp _).mul ((decays_orbital ..).mul (decays_orbital ..))).integrable, by
    --> ⊢ ∫ (x : Space), (fun z => w (√2 • z)) x * (orbital b.1 b.2 m x * orbital c.1 c.2 m' x) = if m = m' then gramOf w m.natAbs b c else 0
    have := integral_smul_space (fun x => w x * product b c m m' x) (Real.sqrt_nonneg 2)
    --> this : ∫ (x : Space), w (√2 • x) * product b c m m' (√2 • x) = (∫ (x : Space), w x * product b c m m' x) / √2 ^ 3
    rw [h.integral_product, ite_div, zero_div] at this
    --> this : … = if m = m' then (∫ (x : Space), w x * product b c (↑m.natAbs) (↑m.natAbs) x) / √2 ^ 3 else 0
    exact .trans (by simp [Oscillator.product]) this⟩

/-- The matrices `Xᵀ G Y`. -/
def pairing (K : ℕ) (G X Y : Blocks) : Blocks := fun m b c =>
  ∑ a ∈ keptSubshells K m, ∑ a' ∈ keptSubshells K m, X m a b * Y m a' c * G m a a'

theorem pairing_identityBlocks :
    pairing K identityBlocks X Y m b c = ∑ a ∈ keptSubshells K m, X m a b * Y m a c :=
  sum_congr rfl fun a ha => by simp [identityBlocks, -mem_keptSubshells, ha]

/-- One column of a matrix, as a function. -/
def column (K : ℕ) (X : Blocks) (m : ℤ) (b : Subshell) (z : Space) : ℝ :=
  ∑ a ∈ keptSubshells K m.natAbs, X m.natAbs a b * orbital a.1 a.2 m z

/-- The norm of the column `b`, for a weight that has the matrices `G`. -/
def columnNorm (K : ℕ) (G X : Blocks) (m : ℕ) (b : Subshell) : ℝ := √(pairing K G X X m b b)

namespace HasGram

variable {w : Space → ℝ} (h : HasGram w G)
include h

/-- An axial weight pairs only columns of the same helicity, and does so through its matrix. -/
theorem columns (K : ℕ) (X Y : Blocks) (m m' : ℤ) (b c : Subshell) :
    HasIntegral (fun z => w z * (column K X m b z * column K Y m' c z))
      (if m = m' then pairing K G X Y m.natAbs b c else 0) := by
  refine (HasIntegral.sum (s := keptSubshells K m.natAbs) fun a ha =>
    .sum (s := keptSubshells K m'.natAbs) fun a' _ =>
      (h a a' m m' (mem_keptSubshells.1 ha).1).const_mul (X m.natAbs a b * Y m'.natAbs a' c)).congr
    (fun z => ?_) (by split_ifs with same <;> simp [same, pairing])
  --> z : Space
  --> ⊢ … = ∑ i ∈ keptSubshells K m.natAbs, ∑ i_1 ∈ keptSubshells K m'.natAbs, X m.natAbs i b * Y m'.natAbs i_1 c * (w z * (orbital i.1 i.2 m z * orbital i_1.1 i_1.2 m' z))
  rw [column, column, sum_mul_sum]
  --> ⊢ w z * ∑ i ∈ keptSubshells K m.natAbs, ∑ j ∈ keptSubshells K m'.natAbs, X m.natAbs i b * orbital i.1 i.2 m z * (Y m'.natAbs j c * orbital j.1 j.2 m' z) = …
  simp only [mul_sum]
  --> ⊢ ∑ x ∈ keptSubshells K m.natAbs, ∑ i ∈ keptSubshells K m'.natAbs, w z * (X m.natAbs x b * orbital x.1 x.2 m z * (Y m'.natAbs i c * orbital i.1 i.2 m' z)) = …
  congr! 2
  --> a✝¹ : x✝¹ ∈ keptSubshells K m.natAbs;  a✝ : x✝ ∈ keptSubshells K m'.natAbs
  --> ⊢ w z * (X m.natAbs x✝¹ b * orbital x✝¹.1 x✝¹.2 m z * (Y m'.natAbs x✝ c * orbital x✝.1 x✝.2 m' z)) = X m.natAbs x✝¹ b * Y m'.natAbs x✝ c * (w z * (orbital x✝¹.1 x✝¹.2 m z * orbital x✝.1 x✝.2 m' z))
  ring

theorem pairing_comm (b c : Subshell) : pairing K G X X m c b = pairing K G X X m b c := by
  simpa using ((h.columns K X X m m c b).congr (fun _ => by ring) rfl).eq.symm.trans
    (h.columns K X X m m b c).eq

theorem hasIntegral_pairing :
    HasIntegral (fun z => w z * (column K X m b z * column K Y m c z)) (pairing K G X Y m b c) := by
  simpa using h.columns K X Y m m b c

theorem pairing_nonneg (pos : ∀ z, 0 ≤ w z) : 0 ≤ pairing K G X X m b b :=
  h.hasIntegral_pairing.nonneg fun z => mul_nonneg (pos z) (mul_self_nonneg _)

/-- The inequality of Cauchy and Schwarz, for a positive weight. -/
theorem abs_pairing_le (pos : ∀ z, 0 ≤ w z) :
    |pairing K G X Y m b c| ≤ columnNorm K G X m b * columnNorm K G Y m c := by
  have sum (X Y b c) := (h.hasIntegral_pairing (K := K) (m := m)).congr
    (g := fun z => √(w z) * column K X m b z * (√(w z) * column K Y m c z))
    (fun z => by rw [mul_mul_mul_comm, Real.mul_self_sqrt (pos z)]) rfl
  --> sum : ∀ (X Y : Blocks) (b c : Subshell), HasIntegral (fun z => √(w z) * column K X (↑m) b z * (√(w z) * column K Y (↑m) c z)) (pairing K G X Y m b c)
  exact (sum X Y b c).abs_le (by simpa only [sq] using sum ..) (by simpa only [sq] using sum ..)

/-- The matrices of a weight are no larger than the weight. -/
theorem columnNorm_le {B : ℝ} (bound : ∀ z, w z ≤ B) :
    columnNorm K G X m b ≤ √B * columnNorm K identityBlocks X m b := by
  refine le_of_le_of_eq ?_ (Real.sqrt_mul' _ (hasGram_one.pairing_nonneg (by simp)))
  --> ⊢ columnNorm K G X m b ≤ √(B * pairing K identityBlocks X X m b b)
  exact Real.sqrt_le_sqrt <| h.hasIntegral_pairing.le (hasGram_one.hasIntegral_pairing.const_mul B)
    fun z => by grw [one_mul, ← sq, bound]

/-- The weighted product of two operators is a product of finite matrices, without any
truncation. -/
theorem integral_mul (K : ℕ) (X Y : Blocks) (k : Space × Space) :
    ∫ z, w z * (operator K X (z, k.1) * operator K Y (z, k.2)) =
      operator K (pairing K G X Y) k := by
  have split (X z x) : operator K X (z, x) =
      ∑ m ∈ helicities K, ∑ b ∈ keptSubshells K m.natAbs, column K X m b z * orbital b.1 b.2 m x :=
    sum_congr rfl fun _ _ => sum_comm.trans (by simp only [column, sum_mul, mul_assoc])
  refine ((HasIntegral.sum (s := helicities K) fun m _ => .sum (s := helicities K) fun m' _ =>
    .sum (s := keptSubshells K m.natAbs) fun b _ => .sum (s := keptSubshells K m'.natAbs) fun c _ =>
      (h.columns K X Y m m' b c).mul_const (orbital b.1 b.2 m k.1 * orbital c.1 c.2 m' k.2)).congr
    (fun z => ?_) (sum_congr rfl fun m hm => by simp [-mem_helicities, hm])).eq
  --> z : Space
  --> ⊢ … = ∑ i ∈ helicities K, ∑ i_1 ∈ helicities K, ∑ i_2 ∈ keptSubshells K i.natAbs, ∑ i_3 ∈ keptSubshells K i_1.natAbs, w z * (column K X i i_2 z * column K Y i_1 i_3 z) * (orbital i_2.1 i_2.2 i k.1 * orbital i_3.1 i_3.2 i_1 k.2)
  simp only [split, sum_mul_sum]
  --> ⊢ w z * ∑ x ∈ helicities K, ∑ x_1 ∈ helicities K, ∑ i ∈ keptSubshells K x.natAbs, ∑ j ∈ keptSubshells K x_1.natAbs, column K X x i z * orbital i.1 i.2 x k.1 * (column K Y x_1 j z * orbital j.1 j.2 x_1 k.2) = …
  simp only [mul_sum]
  --> ⊢ ∑ x ∈ helicities K, ∑ x_1 ∈ helicities K, ∑ x_2 ∈ keptSubshells K x.natAbs, ∑ i ∈ keptSubshells K x_1.natAbs, w z * (column K X x x_2 z * orbital x_2.1 x_2.2 x k.1 * (column K Y x_1 i z * orbital i.1 i.2 x_1 k.2)) = …
  congr! 4
  --> x✝³ : ℤ;  a✝³ : x✝³ ∈ helicities K;  x✝² : ℤ;  a✝² : x✝² ∈ helicities K;  x✝¹ : Subshell
  --> a✝¹ : x✝¹ ∈ keptSubshells K x✝³.natAbs;  x✝ : Subshell;  a✝ : x✝ ∈ keptSubshells K x✝².natAbs
  --> ⊢ w z * (column K X x✝³ x✝¹ z * orbital x✝¹.1 x✝¹.2 x✝³ k.1 * (column K Y x✝² x✝ z * orbital x✝.1 x✝.2 x✝² k.2)) = w z * (column K X x✝³ x✝¹ z * column K Y x✝² x✝ z) * (orbital x✝¹.1 x✝¹.2 x✝³ k.1 * orbital x✝.1 x✝.2 x✝² k.2)
  ring

end HasGram

/-! ### Traces and norms -/

/-- The trace of an operator. -/
def blockTrace (K : ℕ) (X : Blocks) : ℝ :=
  ∑ m ∈ range (K + 1), degeneracy m * ∑ b ∈ keptSubshells K m, X m b b

theorem integral_operator_self (K : ℕ) (X : Blocks) :
    ∫ y, operator K X (y, y) = blockTrace K X := by
  rw [blockTrace, ← sum_helicities_natAbs]
  --> ⊢ ∫ (y : Space), operator K X (y, y) = ∑ m ∈ helicities K, ∑ b ∈ keptSubshells K m.natAbs, X m.natAbs b b
  refine (HasIntegral.sum fun m _ => .sum fun b hb =>
      (HasIntegral.sum (s := keptSubshells K m.natAbs) fun c _ =>
        (hasGram_one b c m m (mem_keptSubshells.1 hb).1).const_mul
          (X m.natAbs b c)).congr ?_ ?_).eq <;>
    simp [identityBlocks, -mem_keptSubshells, hb]

/-- The squared norm of a kernel is the trace of `Xᵀ X`. -/
theorem integral_operator_sq (K : ℕ) (X : Blocks) :
    ∫ k, operator K X k ^ 2 = blockTrace K (pairing K identityBlocks X X) := by
  rw [← integral_operator_self]
  --> ⊢ ∫ (k : Space × Space), operator K X k ^ 2 = ∫ (y : Space), operator K (pairing K identityBlocks X X) (y, y)
  refine (integral_prod_symm _ (decays_operator K X).sq.hasIntegral.integrable).trans ?_
  --> ⊢ ∫ (y : Space) (x : Space), operator K X (x, y) ^ 2 = …
  simp only [← hasGram_one.integral_mul, one_mul, sq]

/-! ### The tails and the self-energy -/

/-- The matrices of a tail, which are `Xᵀ G X + Yᵀ Y + L + Lᵀ`. Only the entries between orbitals of
equal parity belong to its even part. -/
def tailBlocks (K : ℕ) (G X Y L : Blocks) : Blocks := fun m b c =>
  if (b.2 + c.2) % 2 = 0 then
    pairing K G X X m b c + pairing K identityBlocks Y Y m b c + (L m b c + L m c b) else 0

/-- The commutator sees only the first of the one-body operators. Here `α` holds the overlaps of the
plasmon's amplitude with the orbitals. -/
theorem commutator_eq {e : Space → ℝ} {α : Subshell → ℝ} (hg : ∀ k, g (Q, k) = operator K Y k)
    (he : ∀ b : Subshell,
      HasIntegral (fun z => e ((√2 / √3) • z - (√3)⁻¹ • Q) * orbital b.1 b.2 0 z) (α b)) :
    commutator e g Q = ∑ b ∈ keptSubshells K 0, α b * Y 0 b (0, 0) := by
  have first (z) : ∫ p, orbital 0 0 0 p * operator K Y (z, p) = column K Y 0 (0, 0) z := by
    refine ((HasIntegral.sum (s := helicities K) fun m _ =>
      .sum (s := keptSubshells K m.natAbs) fun b _ =>
        .sum (s := keptSubshells K m.natAbs) fun c _ =>
          (hasGram_one (0, 0) c 0 m le_rfl).const_mul (Y m.natAbs b c * orbital b.1 b.2 m z)).congr
      (fun p => ?_) (by simp [identityBlocks, column])).eq
    --> p : Space
    --> ⊢ … = ∑ i ∈ helicities K, ∑ i_1 ∈ keptSubshells K i.natAbs, ∑ i_2 ∈ keptSubshells K i.natAbs, Y i.natAbs i_1 i_2 * orbital i_1.1 i_1.2 i z * ((fun x => 1) p * (orbital (0, 0).1 (0, 0).2 0 p * orbital i_2.1 i_2.2 i p))
    simp only [operator, mul_sum]
    --> ⊢ ∑ x ∈ helicities K, ∑ x_1 ∈ keptSubshells K x.natAbs, ∑ i ∈ keptSubshells K x.natAbs, orbital 0 0 0 p * (Y x.natAbs x_1 i * (orbital x_1.1 x_1.2 x z * orbital i.1 i.2 x p)) = ∑ x ∈ helicities K, ∑ x_1 ∈ keptSubshells K x.natAbs, ∑ x_2 ∈ keptSubshells K x.natAbs, Y x.natAbs x_1 x_2 * orbital x_1.1 x_1.2 x z * (1 * (orbital 0 0 0 p * orbital x_2.1 x_2.2 x p))
    congr! 3
    --> x✝² : ℤ;  a✝² : x✝² ∈ helicities K;  x✝¹ : Subshell;  a✝¹ : x✝¹ ∈ keptSubshells K x✝².natAbs
    --> x✝ : Subshell;  a✝ : x✝ ∈ keptSubshells K x✝².natAbs
    --> ⊢ orbital 0 0 0 p * (Y x✝².natAbs x✝¹ x✝ * (orbital x✝¹.1 x✝¹.2 x✝² z * orbital x✝.1 x✝.2 x✝² p)) = Y x✝².natAbs x✝¹ x✝ * orbital x✝¹.1 x✝¹.2 x✝² z * (1 * (orbital 0 0 0 p * orbital x✝.1 x✝.2 x✝² p))
    ring
  refine ((HasIntegral.sum fun b _ => (he b).mul_const _).congr (fun z => ?_) rfl).eq
  --> z : Space
  --> ⊢ e ((√2 / √3) • z - (√3)⁻¹ • Q) * ∫ (p : Space), orbital 0 0 0 p * g (Q, z, p) = ∑ i ∈ keptSubshells K 0, e ((√2 / √3) • z - (√3)⁻¹ • Q) * orbital i.1 i.2 0 z * Y 0 i (0, 0)
  simp only [hg, first, column, mul_sum, Int.natAbs_zero]
  --> ⊢ ∑ i ∈ keptSubshells K 0, e ((√2 / √3) • z - (√3)⁻¹ • Q) * (Y 0 i (0, 0) * orbital i.1 i.2 0 z) = …
  exact sum_congr rfl fun _ _ => by ring

section

variable {w : ℝ → ℝ} (hf : ∀ k, f (Q, k) = operator K X k) (hg : ∀ k, g (Q, k) = operator K Y k)
include hf hg

/-- The two-body terms of a channel, as products of matrices. -/
theorem tailOf_eq (hl : ∀ k, l (Q, k) = operator K L k)
    (h : HasGram (fun z => w ‖√2 • z + Q‖) G) (k : Space × Space) :
    tailOf w f g l (Q, k) = operator K (tailBlocks K G X Y L) (mix (√2)⁻¹ (√2)⁻¹ k) := by
  obtain ⟨⟨x, y⟩, eq⟩ : ∃ z, mix (√2)⁻¹ (√2)⁻¹ k = z := ⟨_, rfl⟩
  -- The symmetries of a collision transpose the operator, or invert both of its arguments.
  have signs : mix (√2)⁻¹ (√2)⁻¹ (-k.1, -k.2) = (-x, -y) ∧
      mix (√2)⁻¹ (√2)⁻¹ (-k.1, k.2) = (-y, -x) ∧ mix (√2)⁻¹ (√2)⁻¹ (k.1, -k.2) = (y, x) := by
    cases eq
    --> ⊢ mix (√2)⁻¹ (√2)⁻¹ (-k.1, -k.2) = (-((√2)⁻¹ • k.1 + (√2)⁻¹ • k.2), -((√2)⁻¹ • k.1 - (√2)⁻¹ • k.2)) ∧ mix (√2)⁻¹ (√2)⁻¹ (-k.1, k.2) = (-((√2)⁻¹ • k.1 - (√2)⁻¹ • k.2), -((√2)⁻¹ • k.1 + (√2)⁻¹ • k.2)) ∧ mix (√2)⁻¹ (√2)⁻¹ (k.1, -k.2) = ((√2)⁻¹ • k.1 - (√2)⁻¹ • k.2, (√2)⁻¹ • k.1 + (√2)⁻¹ • k.2)
    and_intros <;> exact congrArg₂ Prod.mk (by module) (by module)
  simp only [tailOf, evenPart, mixLast, between, hf, hg, hl, one_smul, h.integral_mul,
    hasGram_one.integral_mul]
  simp only [eq, signs, operator_neg_left, operator_neg_right]
  simp only [show ∀ X, operator K X (y, x) = _ from fun _ => operator_swap x y, mul_operator,
    operator_add]
  refine congrFun (operator_congr fun m b _ c _ => ?_) _
  --> m : ℕ;  b : Subshell;  x✝¹ : b ∈ keptSubshells K m;  c : Subshell;  x✝ : c ∈ keptSubshells K m
  --> ⊢ (long)
  simp only [tailBlocks, h.pairing_comm b c, hasGram_one.pairing_comm b c, neg_one_pow_eq_ite,
    Nat.even_iff]
  grind only

/-- The self-energy, as a trace. -/
theorem selfEnergyOf_eq (ν : ℝ) (e : Space → ℝ)
    (h : HasGram (fun z => w ‖√2 • z + (2⁻¹ : ℝ) • Q‖) G) :
    selfEnergyOf ν w e f g Q =
      (√2 / √3) ^ 3 * (2 / √ν * commutator e g Q - blockTrace K fun m b c =>
        (ν - (-1) ^ c.2) * pairing K G X X m b c + pairing K identityBlocks Y Y m b c / ν) := by
  refine congrArg _ (congrArg _ ?_)
  --> ⊢ collisions ν w f Q + ν⁻¹ * traceOf (squared g) 1 Q = …
  simp only [collisions, traceOf, between, hf, hg, fun x y => h.integral_mul K X X (x, y),
    fun x y => hasGram_one.integral_mul K Y Y (x, y)]
  --> ⊢ ((ν * ∫ (y : Space), operator K (pairing K G X X) (y, 1 • y)) - ∫ (y : Space), operator K (pairing K G X X) (y, -1 • y)) + ν⁻¹ * ∫ (y : Space), operator K (pairing K identityBlocks Y Y) (y, 1 • y) = …
  simp only [one_smul, neg_smul, operator_neg_right, integral_operator_self, blockTrace, mul_sum,
    ← sum_sub_distrib, ← sum_add_distrib]
  --> ⊢ ∑ x ∈ range (K + 1), ∑ x_1 ∈ keptSubshells K x, (ν * (↑(degeneracy x) * pairing K G X X x x_1 x_1) - ↑(degeneracy x) * ((-1) ^ x_1.2 * pairing K G X X x x_1 x_1) + ν⁻¹ * (↑(degeneracy x) * pairing K identityBlocks Y Y x x_1 x_1)) = ∑ x ∈ range (K + 1), ∑ i ∈ keptSubshells K x, ↑(degeneracy x) * ((ν - (-1) ^ i.2) * pairing K G X X x i i + pairing K identityBlocks Y Y x i i / ν)
  congr! 2
  --> a✝¹ : x✝¹ ∈ range (K + 1);  x✝ : Subshell;  a✝ : x✝ ∈ keptSubshells K x✝¹
  --> ⊢ ν * (↑(degeneracy x✝¹) * pairing K G X X x✝¹ x✝ x✝) - ↑(degeneracy x✝¹) * ((-1) ^ x✝.2 * pairing K G X X x✝¹ x✝ x✝) + ν⁻¹ * (↑(degeneracy x✝¹) * pairing K identityBlocks Y Y x✝¹ x✝ x✝) = ↑(degeneracy x✝¹) * ((ν - (-1) ^ x✝.2) * pairing K G X X x✝¹ x✝ x✝ + pairing K identityBlocks Y Y x✝¹ x✝ x✝ / ν)
  ring

end

/-! ### The diagonal -/

/-- An operator is a wave in each of the two transfers that its arguments mix. -/
theorem isWave_operator (K : ℕ) (X : Blocks) (y : Space) :
    IsWave (2 * (2 * K)) fun x => operator K X (mix (√2)⁻¹ (√2)⁻¹ (x, y)) := by
  simp only [operator, sum_sigma', two_mul (2 * K)]
  --> ⊢ IsWave (2 * K + 2 * K) fun x => ∑ x_1 ∈ (helicities K).sigma fun a => (keptSubshells K a.natAbs).sigma fun a_1 => keptSubshells K a.natAbs, X x_1.fst.natAbs x_1.snd.fst x_1.snd.snd * (orbital x_1.snd.fst.1 x_1.snd.fst.2 x_1.fst (mix (√2)⁻¹ (√2)⁻¹ (x, y)).1 * orbital x_1.snd.snd.1 x_1.snd.snd.2 x_1.fst (mix (√2)⁻¹ (√2)⁻¹ (x, y)).2)
  exact .sum _ fun i hi => (isWave_orbital (by grind) _).mul_mix (isWave_orbital (by grind) _) y

theorem operator_mix_swap (x y : Space) :
    operator K X (mix (√2)⁻¹ (√2)⁻¹ (y, x)) =
      operator K (fun m b c => (-1) ^ c.2 * X m b c) (mix (√2)⁻¹ (√2)⁻¹ (x, y)) := by
  simp only [mix, ← operator_neg_right, neg_sub, add_comm]

/-- The values of an operator at equal arguments, as a function of `√2` times either. -/
def diagonalOf (K : ℕ) (X : Blocks) (x : Space) : ℝ := operator K X (mix (√2)⁻¹ (√2)⁻¹ (x, 0))

/-- In a finite basis, the norm of a kernel bounds that of its diagonal, by Nikolskii's
inequality. -/
theorem l2Norm_diagonalOf_le (K : ℕ) (X : Blocks) :
    l2Norm (diagonalOf K X) ≤
      √(∑ n ∈ range (2 * K + 1), radial n 0 0 ^ 2) * l2Norm (operator K X) := by
  have decays := ((decays_operator K X).comp _ (isSubstitution_mix half_add_half)).sq
  --> decays : Decays fun x => operator K X (mix (√2)⁻¹ (√2)⁻¹ x) ^ 2
  rw [l2Norm, l2Norm, ← Real.sqrt_mul (by positivity), ← integral_mix half_add_half,
    decays.integral_prod, show 2 * K + 1 = (2 * (2 * K) + 1 + 1 - 0) / 2 by omega]
  --> ⊢ √(∫ (x : Space), diagonalOf K X x ^ 2) ≤ √((∑ n ∈ range ((2 * (2 * K) + 1 + 1 - 0) / 2), radial n 0 0 ^ 2) * ∫ (x : Space) (y : Space), operator K X (mix (√2)⁻¹ (√2)⁻¹ (x, y)) ^ 2)
  refine Real.sqrt_le_sqrt
    ((isWave_operator K X 0).decays.sq.hasIntegral.le (decays.integral.hasIntegral.const_mul _)
      fun x => IsWave.sq_zero_le (f := fun y => operator K X (mix (√2)⁻¹ (√2)⁻¹ (x, y))) ?_)
  --> x : Space  ⊢ IsWave (2 * (2 * K)) fun y => operator K X (mix (√2)⁻¹ (√2)⁻¹ (x, y))
  rw [funext (operator_mix_swap · x)]
  --> ⊢ IsWave (2 * (2 * K)) fun x_1 => operator K (fun m b c => (-1) ^ c.2 * X m b c) (mix (√2)⁻¹ (√2)⁻¹ (x_1, x))
  exact isWave_operator K _ x

/-- The multipoles of the diagonal, by Gaunt's coefficients. -/
theorem multipole_diagonalOf {l : ℕ} {M : ℤ} (hM : M ∈ helicities l) (r : ℝ) :
    multipole (diagonalOf K X) l M r =
      if M = 0 then ∑ b ∈ keptSubshells K 0, ∑ c ∈ keptSubshells K 0,
        (∑ m ∈ range (min b.2 c.2 + 1), degeneracy m * (gaunt l b.2 c.2 0 m m * X m b c)) *
          (radial b.1 b.2 (r / √2) * radial c.1 c.2 (r / √2))
      else 0 := by
  trans ∑ b ∈ keptSubshells K 0, ∑ c ∈ keptSubshells K 0, ∑ m ∈ helicities (min b.2 c.2),
    X m.natAbs b c * multipole (product b c m m) l M r
  --> ⊢ multipole (diagonalOf K X) l M r = ∑ b ∈ keptSubshells K 0, ∑ c ∈ keptSubshells K 0, ∑ m ∈ helicities (min b.2 c.2), X m.natAbs b c * multipole (product b c m m) l M r
  · simp only [multipole, diagonalOf, operator_eq, sum_sigma', sum_mul, ← integral_const_mul, mix,
      smul_zero, add_zero, sub_zero, Oscillator.product, mul_assoc]
    exact average_sum _ fun _ => by fun_prop
  --> ⊢ ∑ b ∈ keptSubshells K 0, ∑ c ∈ keptSubshells K 0, ∑ m ∈ helicities (min b.2 c.2), X m.natAbs b c * multipole (product b c m m) l M r = …
  · simp only [multipole_product, ← mul_assoc (X ..), ← sum_mul,
      fun b c => sum_mul_gaunt (l₁ := b.2) (l₂ := c.2) hM (X · b c)]
    --> ⊢ ∑ x ∈ keptSubshells K 0, ∑ x_1 ∈ keptSubshells K 0, (if M = 0 then ∑ m ∈ range (min x.2 x_1.2 + 1), ↑(degeneracy m) * (gaunt l x.2 x_1.2 0 ↑m ↑m * X m x x_1) else 0) * (radial x.1 x.2 (r / √2) * radial x_1.1 x_1.2 (r / √2)) = …
    split_ifs <;> simp

end Jellium.Parquet

end

end Jellium.Lower.Parquet.Operators

section Jellium.Lower.Parquet.Sampling

/-!
# From finitely many transfers to all

The squared norm of a tail is an entire function of the length of the transfer. So its values at
equally spaced nodes bound its integral (`IsTame.le_total`) and its maximum (`IsTame.le_peak`). The
error falls like a Gaussian in the density of the nodes, so crude bounds on its growth will do.

Here we only assume those bounds, whose constants come from Mehler's formula. `Growth.lean` proves
them, and defines the *mass* of a kernel. A *claim* is a bound on the norm at one node.
-/

open Finset MeasureTheory Real Jellium.Oscillator
open Jellium.Math (midNode geomTail_pos)
open scoped Shortcuts

noncomputable section

namespace Jellium.Parquet

/-- A bound on a kernel of order `K` and mass `M`, where its transfer has the length `t + Y i`. -/
def kernelBound (K : ℕ) (M Y t : ℝ) : ℝ :=
  M * 2 ^ (2 * K) * exp (0.63 * Y ^ 2) * exp (-0.15 * t ^ 2)

@[fun_prop] theorem continuous_kernelBound (K : ℕ) (M Y : ℝ) : Continuous (kernelBound K M Y) := by
  unfold kernelBound
  --> ⊢ Continuous fun t => M * 2 ^ (2 * K) * rexp (0.63 * Y ^ 2) * rexp (-0.15 * t ^ 2)
  fun_prop

/-- The nodes, and what we need to know about the functions. -/
structure Sampling where
  /-- The order of the kernels. -/
  order : ℕ
  /-- A bound on the masses of the kernels. -/
  mass : ℝ
  /-- A bound on the weight and on the plasmon's amplitude. -/
  bound : ℝ
  /-- The height of the strip that we use. -/
  height : ℝ
  /-- The distance between nodes. -/
  spacing : ℝ
  /-- The number of nodes. -/
  count : ℕ

namespace Sampling

variable (s : Sampling)

/-- The parameters are in range. -/
structure IsValid : Prop where
  mass_pos : 0 < s.mass
  one_le_bound : 1 ≤ s.bound
  height_pos : 0 < s.height
  spacing_pos : 0 < s.spacing
  count_pos : 0 < s.count

/-- A bound on the tails and on the self-energy, which are quadratic in the kernels. -/
def majorant (Y t : ℝ) : ℝ :=
  6 * s.bound * kernelBound s.order s.mass Y t * (100 + kernelBound s.order s.mass Y t)

/-- The function `F` of the transfer behaves like the square of a norm of the tails. -/
structure IsTame (F : Space → ℝ) : Prop where
  radial : IsRadial F
  nonneg Q : 0 ≤ F Q
  inStrip : ∀ Y > 0, InStrip Y (s.majorant Y · ^ 2) fun t => F (t • polarAxis)

/-- A bound on the integrands from `x + Y i` outwards, apart from a Gaussian. Its first two factors
pay for the area `4 π t ^ 2` of a sphere. -/
def growth (x Y : ℝ) : ℝ :=
  1300 * exp (0.01 * Y ^ 2) *
    (6 * s.bound * kernelBound s.order s.mass Y 0 * (100 + kernelBound s.order s.mass Y x)) ^ 2

/-- The integrand `u` is even, and lies below `growth` times a Gaussian in every strip. -/
structure Admits (u : ℝ → ℝ) : Prop where
  even t : u (-t) = u t
  inStrip : ∀ Y > 0, InStrip Y (fun t => s.growth t Y * exp (-0.29 * t ^ 2)) u

/-- The error of the midpoint rule. For the nodes that we omit, a thin strip is enough. -/
def error : ℝ :=
  s.growth 0 s.height * aliasing 0.29 s.height s.spacing +
    s.growth (s.spacing * s.count) 0.1 * truncationError 0.29 s.spacing s.count

/-- A bound on the norm of a radial function, from bounds at the nodes. -/
def total (claim : ℕ → ℝ) : ℝ :=
  √(s.spacing * ∑ j ∈ range s.count, 4 * π * midNode s.spacing j ^ 2 * claim j ^ 2 + s.error)

/-- A bound on the largest value of a radial function, from bounds at the nodes. -/
def peak (claim : ℕ → ℝ) : ℝ := √(2 * ∑ j ∈ range s.count, claim j ^ 2 + 4 * s.error / s.spacing)

variable {s} {F : Space → ℝ} {u : ℝ → ℝ} {claim : ℕ → ℝ}

theorem IsTame.admits_mul (h : s.IsTame F) (even : ∀ t, u (-t) = u t)
    (hu : ∀ Y > 0, InStrip Y (fun t => 13 * (100 * (exp (0.01 * Y ^ 2) * exp (0.01 * t ^ 2)))) u) :
    s.Admits fun t => u t * F (t • polarAxis) := by
  refine ⟨fun t => congrArg₂ _ (even t) (h.radial.eq_of_norm_eq (by simp)),
    fun Y hY => ((hu Y hY).mul (h.inStrip Y hY)).mono fun t => le_of_eq ?_⟩
  --> Y : ℝ;  hY : Y > 0;  t : ℝ
  --> ⊢ 13 * (100 * (rexp (1e-2 * Y ^ 2) * rexp (1e-2 * t ^ 2))) * s.majorant Y t ^ 2 = s.growth t Y * rexp (-0.29 * t ^ 2)
  rw [show -0.29 * t ^ 2 = 0.01 * t ^ 2 + (-0.15 * t ^ 2 + -0.15 * t ^ 2) by ring]
  --> ⊢ … = s.growth t Y * rexp (1e-2 * t ^ 2 + (-0.15 * t ^ 2 + -0.15 * t ^ 2))
  simp only [growth, majorant, exp_add, kernelBound, zero_pow two_ne_zero, mul_zero, exp_zero]
  ring

theorem IsTame.eq_axis (h : s.IsTame F) (Q : Space) : F Q = F (‖Q‖ • polarAxis) :=
  h.radial.eq_of_norm_eq (by simp [norm_smul])

variable (valid : s.IsValid)
include valid

theorem IsValid.growth_le {x t : ℝ} (le : x ^ 2 ≤ t ^ 2) (Y : ℝ) : s.growth t Y ≤ s.growth x Y := by
  obtain ⟨mass, bound, -⟩ := valid
  --> mass : 0 < s.mass;  bound : 1 ≤ s.bound;  spacing_pos✝ : 0 < s.spacing;  count_pos✝ : 0 < s.count
  simp only [growth, kernelBound, neg_mul]
  --> ⊢ 1300 * rexp (1e-2 * Y ^ 2) * (6 * s.bound * (s.mass * 2 ^ (2 * s.order) * rexp (0.63 * Y ^ 2) * rexp (-(0.15 * 0 ^ 2))) * (100 + s.mass * 2 ^ (2 * s.order) * rexp (0.63 * Y ^ 2) * rexp (-(0.15 * t ^ 2)))) ^ 2 ≤ 1300 * rexp (1e-2 * Y ^ 2) * (6 * s.bound * (s.mass * 2 ^ (2 * s.order) * rexp (0.63 * Y ^ 2) * rexp (-(0.15 * 0 ^ 2))) * (100 + s.mass * 2 ^ (2 * s.order) * rexp (0.63 * Y ^ 2) * rexp (-(0.15 * x ^ 2)))) ^ 2
  gcongr _ * (_ * (_ + _ * exp (-(_ * ?_)))) ^ 2

theorem Admits.inStrip_height (h : s.Admits u) :
    InStrip s.height (fun t => s.growth 0 s.height * exp (-0.29 * t ^ 2)) u :=
  (h.inStrip _ valid.height_pos).mono fun t => by
    --> ⊢ s.growth t s.height * rexp (-0.29 * t ^ 2) ≤ s.growth 0 s.height * rexp (-0.29 * t ^ 2)
    grw [valid.growth_le (x := 0) (by simp [sq_nonneg])]

theorem Admits.integral_le (h : s.Admits u) :
    ∫ t in .Ioi 0, u t ≤ s.spacing * ∑ j ∈ range s.count, u (midNode s.spacing j) + s.error := by
  have ⟨_, _, _, spacing, count⟩ := valid
  --> mass_pos✝ : 0 < s.mass;  one_le_bound✝ : 1 ≤ s.bound;  height_pos✝ : 0 < s.height
  --> spacing : 0 < s.spacing;  count : 0 < s.count
  refine sub_le_iff_le_add'.1 <| le_of_abs_le <|
    (h.inStrip_height valid).midpoint h.even (by norm_num) spacing count fun x hx => ?_
  --> x : ℝ;  hx : x ≥ s.spacing * ↑s.count
  --> ⊢ |u x| ≤ s.growth (s.spacing * ↑s.count) 0.1 * rexp (-0.29 * x ^ 2)
  grw [(h.inStrip 0.1 (by norm_num)).abs_le,
    valid.growth_le (pow_le_pow_left₀ (by positivity) hx 2)]

variable (h : s.IsTame F) (nodes : ∀ j < s.count, √(F (midNode s.spacing j • polarAxis)) ≤ claim j)
include h nodes

/-- **The integral, from the values at the nodes.** -/
theorem IsTame.le_total : √(∫ Q, F Q) ≤ s.total claim := by
  have ⟨_, _, _, spacing, _⟩ := valid
  --> mass_pos✝ : 0 < s.mass;  one_le_bound✝ : 1 ≤ s.bound;  height_pos✝ : 0 < s.height
  --> spacing : 0 < s.spacing;  count_pos✝ : 0 < s.count
  have admits := h.admits_mul (u := (4 * π * · ^ 2)) (by simp) fun Y hY =>
    (inStrip_sq_exp hY).const_mul (by grw [abs_of_pos (by positivity), pi_lt_d2]; /-> Y : ℝ;  hY : Y > 0  ⊢ 4 * 3.15 ≤ 13 -/ norm_num)
  --> admits : s.Admits fun t => 4 * π * t ^ 2 * F (t • polarAxis)
  grw [total, funext h.eq_axis, integral_radial fun t => F (t • polarAxis),
    admits.integral_le valid]
  --> ⊢ √(s.spacing * ∑ j ∈ range s.count, 4 * π * midNode s.spacing j ^ 2 * F (midNode s.spacing j • polarAxis) + s.error) ≤ √(s.spacing * ∑ j ∈ range s.count, 4 * π * midNode s.spacing j ^ 2 * claim j ^ 2 + s.error)
  gcongr with j hj
  --> j : ℕ;  hj : j ∈ range s.count  ⊢ F (midNode s.spacing j • polarAxis) ≤ claim j ^ 2
  exact (sqrt_le_iff.1 (nodes j (mem_range.1 hj))).2

/-- **The maximum, from the values at the nodes.** -/
theorem IsTame.le_peak (Q : Space) : √(F Q) ≤ s.peak claim := by
  have ⟨_, _, _, spacing, count⟩ := valid
  --> mass_pos✝ : 0 < s.mass;  one_le_bound✝ : 1 ≤ s.bound;  height_pos✝ : 0 < s.height
  --> spacing : 0 < s.spacing;  count : 0 < s.count
  have admits := h.admits_mul (u := fun _ => 1) (by simp) fun Y hY =>
    (inStrip_const hY le_rfl).mono fun t => by
      --> Y : ℝ;  hY : Y > 0;  t : ℝ  ⊢ |1| ≤ 13 * (100 * (rexp (1e-2 * Y ^ 2) * rexp (1e-2 * t ^ 2)))
      grw [← exp_add, ← one_le_exp (by positivity)]
      --> ⊢ |1| ≤ 13 * (100 * 1)
      norm_num
  --> admits : s.Admits fun t => 1 * F (t • polarAxis)
  simp only [one_mul] at admits
  --> admits : s.Admits fun t => F (t • polarAxis)
  have key := (admits.inStrip_height valid).peak admits.even (fun _ => h.nonneg _)
    (by norm_num) spacing ‖Q‖
  --> key : s.spacing * F (‖Q‖ • polarAxis) ≤ (2 * ∫ (x : ℝ) in Set.Ioi 0, F (x • polarAxis)) + 2 * s.growth 0 s.height * aliasing 0.29 s.height s.spacing
  grw [admits.integral_le valid, ← h.eq_axis,
    sum_le_sum fun j hj => (sqrt_le_iff.1 (nodes j (mem_range.1 hj))).2] at key
  --> key : s.spacing * F Q ≤ 2 * (s.spacing * ∑ i ∈ range s.count, claim i ^ 2 + s.error) + …
  have far : 0 ≤ s.growth (s.spacing * s.count) 0.1 * truncationError 0.29 s.spacing s.count :=
    mul_nonneg (by unfold growth; positivity) (mul_pos spacing (geomTail_pos (by positivity) _)).le
  refine sqrt_le_sqrt (sub_le_iff_le_add'.1 ((le_div_iff₀ spacing).2 ?_))
  --> ⊢ (F Q - 2 * ∑ j ∈ range s.count, claim j ^ 2) * s.spacing ≤ 4 * s.error
  rw [error] at key ⊢
  --> key : s.spacing * F Q ≤ 2 * (… + (s.growth 0 s.height * aliasing 0.29 s.height s.spacing + s.growth (s.spacing * ↑s.count) 0.1 * truncationError 0.29 s.spacing s.count)) + …
  --> ⊢ … ≤ 4 * (s.growth 0 s.height * aliasing 0.29 s.height s.spacing + s.growth (s.spacing * ↑s.count) 0.1 * truncationError 0.29 s.spacing s.count)
  linarith

end Sampling

end Jellium.Parquet

end

end Jellium.Lower.Parquet.Sampling

section Jellium.Lower.Parquet.Spheres

/-!
# From one channel to the others

We compute a tail only in its own channel, but need its size at each transfer of the other two. That
depends only on the length of the transfer, so it is an average over a sphere. And a polynomial
times a Gaussian can't be concentrated on a sphere, least of all if most of it has a low degree. The
bound would be worst at the centre, so we compute the central value too (`average_operator_le`).
-/

open Finset MeasureTheory Real Jellium.Oscillator
open scoped Shortcuts

noncomputable section

namespace Jellium.Oscillator

variable {d n l : ℕ} {m : ℤ} {f : Space → ℝ} {a : ℕ → ℝ} {r : ℝ}

/-- Up to the degree `d`, a radial function of the angular momentum `l` is everywhere bounded by its
central value, and by its norm with the weight `w` for each degree. -/
def BoundsRadials (d : ℕ) (w : ℕ → ℝ) (l : ℕ) : Prop :=
  ∀ r ≥ 0, ∀ α : ℕ → ℝ, (∑ n ∈ radialIndices d l, α n * radial n l r) ^ 2 ≤
    ∑ n ∈ radialIndices d l, w (2 * n + l) * α n ^ 2 +
      2 * (∑ n ∈ radialIndices d l, α n * radial n l 0) ^ 2

theorem IsWave.overlapWith_eq_zero (h : IsWave d f) (hm : m ∈ helicities l) (lt : d < 2 * n + l) :
    overlapWith f n l m = 0 := by
  simp only [overlapWith, mul_comm (f _), h.integral_mul (decays_orbital n l m).isMultiplier,
    integral_orbital_mul (mem_helicities.1 hm)]
  --> ⊢ (∑ x ∈ range (d + 1), ∑ x_1 ∈ helicities x, ∑ x_2 ∈ radialIndices d x, (∫ (x_3 : Space), orbital x_2 x x_1 x_3 * f x_3) * if l = x ∧ m = x_1 ∧ n = x_2 then 1 else 0) = 0
  exact sum_eq_zero fun _ _ =>
    sum_eq_zero fun _ _ => sum_eq_zero fun _ _ => mul_eq_zero_of_right _ (ite_eq_right (by grind))

/-- **Nikolskii's inequality** on a sphere, for a wave `f`. The wave `g t` agrees with `f` from the
degree `t` on, so the sum is at least a norm in which high degrees count more. -/
theorem IsWave.average_sq_le (h : IsWave d f) (pos : ∀ t, 0 ≤ a t) (hr : 0 ≤ r)
    (bounds : ∀ l ≤ d, BoundsRadials d (fun e => ∑ t ∈ range (e + 1), a t) l ∨ Odd l ∧ f.Even)
    {g : ℕ → Space → ℝ} (hg : ∀ t, IsWave d (g t))
    (same : ∀ n l, ∀ m ∈ helicities l, ∀ t ∈ range (2 * n + l + 1),
      overlapWith f n l m = overlapWith (g t) n l m) :
    ∫ u, f (r • u) ^ 2 ∂directions ≤ ∑ t ∈ range (d + 1), a t * (∫ x, g t x ^ 2) + 2 * f 0 ^ 2 := by
  -- By Parseval's identity, we can take one harmonic at a time.
  rw [show f 0 ^ 2 = ∫ u, f ((0 : ℝ) • u) ^ 2 ∂directions by simp, h.average_sq, h.average_sq]
  --> ⊢ ∑ l ∈ range (d + 1), ∑ m ∈ helicities l, multipole f l m r ^ 2 ≤ … + 2 * ∑ l ∈ range (d + 1), ∑ m ∈ helicities l, multipole f l m 0 ^ 2
  simp only [(hg _).integral_sq, mul_sum]
  --> ⊢ … ≤ ∑ x ∈ range (d + 1), ∑ x_1 ∈ range (d + 1), ∑ x_2 ∈ helicities x_1, ∑ i ∈ radialIndices d x_1, a x * overlapWith (g x) i x_1 x_2 ^ 2 + ∑ x ∈ range (d + 1), ∑ i ∈ helicities x, 2 * multipole f x i 0 ^ 2
  rw [sum_comm, ← sum_add_distrib]
  --> ⊢ … ≤ ∑ x ∈ range (d + 1), (∑ x_1 ∈ range (d + 1), ∑ x_2 ∈ helicities x, ∑ i ∈ radialIndices d x, a x_1 * overlapWith (g x_1) i x x_2 ^ 2 + …)
  refine sum_le_sum fun l hl => ?_
  --> l : ℕ;  hl : l ∈ range (d + 1)
  --> ⊢ … ≤ ∑ x ∈ range (d + 1), ∑ x_1 ∈ helicities l, ∑ i ∈ radialIndices d l, a x * overlapWith (g x) i l x_1 ^ 2 + ∑ i ∈ helicities l, 2 * multipole f l i 0 ^ 2
  rw [sum_comm, ← sum_add_distrib]
  --> ⊢ … ≤ ∑ x ∈ helicities l, (∑ x_1 ∈ range (d + 1), ∑ i ∈ radialIndices d l, a x_1 * overlapWith (g x_1) i l x ^ 2 + 2 * multipole f l x 0 ^ 2)
  refine sum_le_sum fun m hm => ?_
  --> m : ℤ;  hm : m ∈ helicities l
  --> ⊢ multipole f l m r ^ 2 ≤ ∑ x ∈ range (d + 1), ∑ i ∈ radialIndices d l, a x * overlapWith (g x) i l m ^ 2 + 2 * multipole f l m 0 ^ 2
  have weights (n) (hn : n ∈ radialIndices d l) :
      (∑ t ∈ range (2 * n + l + 1), a t) * overlapWith f n l m ^ 2 ≤
        ∑ t ∈ range (d + 1), a t * overlapWith (g t) n l m ^ 2 := by
    rw [sum_mul, sum_congr rfl fun t ht => by rw [same n l m hm t ht]]
    --> ⊢ ∑ t ∈ range (2 * n + l + 1), a t * overlapWith (g t) n l m ^ 2 ≤ …
    exact sum_le_sum_of_subset_of_nonneg (by grind) fun t _ _ => mul_nonneg (pos t) (sq_nonneg _)
  grw [sum_comm, ← sum_le_sum weights, h.multipole_eq hm, h.multipole_eq hm]
  --> ⊢ (∑ n ∈ radialIndices d l, overlapWith f n l m * radial n l r) ^ 2 ≤ ∑ i ∈ radialIndices d l, (∑ t ∈ range (2 * i + l + 1), a t) * overlapWith f i l m ^ 2 + 2 * (∑ n ∈ radialIndices d l, overlapWith f n l m * radial n l 0) ^ 2
  obtain bound | ⟨hl, even : ∀ x, _⟩ := bounds l (mem_range_succ_iff.1 hl)
  --> bound : BoundsRadials d (fun e => ∑ t ∈ range (e + 1), a t) l
  · exact bound r hr _
  -- An even function has no odd harmonics.
  --> hl : Odd l;  even : ∀ (x : Space), f (-x) = f x
  have odd (x) : harmonic l m (-x) = -harmonic l m x := by
    simpa [hl.neg_one_pow] using harmonic_smul l m (-1) x
  have zero (n) : overlapWith f n l m = 0 := CharZero.eq_neg_self_iff.1 <|
    (integral_neg_eq_self ..).symm.trans (by simp [overlapWith, even, orbital, odd, integral_neg])
  simp [zero]

/-- The mean over directions is invariant under rotations. -/
theorem average_comp (R : Space ≃ₗᵢ[ℝ] Space) (f : Space → ℝ) :
    ∫ u, f (R u) ∂directions = ∫ u, f u ∂directions := by
  have hR := R.toHomeomorph.measurableEmbedding
  --> hR : MeasurableEmbedding ⇑R.toHomeomorph
  refine MeasurePreserving.integral_comp ⟨hR.measurable, Measure.ext fun s hs => ?_⟩ hR f
  --> s : Set Space;  hs : MeasurableSet s  ⊢ (Measure.map (⇑R.toHomeomorph) directions) s = directions s
  simp only [hR.map_apply, directions, Measure.map_apply measurable_subtype_coe, hs,
    hR.measurable hs, Measure.smul_apply, Measure.toSphere_apply' _ (measurable_subtype_coe _)]
  --> ⊢ (volume.toSphere Set.univ)⁻¹ • (↑(Module.finrank ℝ Space) * volume (Set.Ioo 0 1 • Subtype.val '' Subtype.val ⁻¹' ⇑R.toHomeomorph ⁻¹' s)) = (volume.toSphere Set.univ)⁻¹ • (↑(Module.finrank ℝ Space) * volume (Set.Ioo 0 1 • Subtype.val '' Subtype.val ⁻¹' s))
  conv_rhs => rw [← R.measurePreserving.measure_preimage_emb hR]
  --> ⊢ … = (volume.toSphere Set.univ)⁻¹ • (↑(Module.finrank ℝ Space) * volume (⇑R ⁻¹' …))
  congr 3 with x
  --> x : Space  ⊢ x ∈ Set.Ioo 0 1 • … ↔ x ∈ ⇑R ⁻¹' …
  simp only [Set.mem_preimage, Set.mem_smul, Subtype.image_preimage_coe]
  --> ⊢ (∃ x_1 ∈ Set.Ioo 0 1, ∃ y ∈ Metric.sphere 0 1 ∩ ⇑R.toHomeomorph ⁻¹' s, x_1 • y = x) ↔ ∃ x_1 ∈ Set.Ioo 0 1, ∃ y ∈ Metric.sphere 0 1 ∩ s, x_1 • y = R x
  conv_rhs => enter [1, _, 2]; rw [R.surjective.exists]
  --> ⊢ … ↔ ∃ x_1 ∈ Set.Ioo 0 1, ∃ x_2, R x_2 ∈ Metric.sphere 0 1 ∩ s ∧ x_1 • R x_2 = R x
  simp [← R.map_smul, -map_smul]

end Jellium.Oscillator

namespace Jellium.Parquet

variable {K : ℕ} {X : Blocks} {f : Triple → ℝ} {κ r : ℝ}

/-- The matrices with a factor that depends on the parity, and on the sum of the two degrees. -/
def reweighted (ρ : ℕ → ℕ → ℝ) (X : Blocks) : Blocks := fun m b c =>
  ρ (c.2 % 2) (2 * b.1 + b.2 + (2 * c.1 + c.2)) * X m b c

/-- The entries whose degrees add up to at least `t`. -/
abbrev highPart (t : ℕ) : Blocks → Blocks := reweighted fun _ e => if t ≤ e then 1 else 0

/-- Mixing keeps the total degree, so an orbital sees only the entries of at least its own
degree. -/
theorem overlapWith_highPart {n l t : ℕ} {M : ℤ} (hM : M ∈ helicities l) (le : t ≤ 2 * n + l)
    (p : Space) :
    overlapWith (fun q => operator K X (mix (√2)⁻¹ (√2)⁻¹ (p, q))) n l M =
      overlapWith (fun q => operator K (highPart t X) (mix (√2)⁻¹ (√2)⁻¹ (p, q))) n l M := by
  have term (m) (b c : Subshell) := (isWave_orbital (n := b.1) (l := b.2) le_rfl m).mul_mix
    (isWave_orbital (n := c.1) (l := c.2) le_rfl m) p
  --> term : ∀ (m : ℤ) (b c : Subshell), IsWave (2 * b.1 + b.2 + (2 * c.1 + c.2)) fun x => orbital b.1 b.2 m (mix (√2)⁻¹ (√2)⁻¹ (x, p)).1 * orbital c.1 c.2 m (mix (√2)⁻¹ (√2)⁻¹ (x, p)).2
  have sum (s) (c : (Σ _ : ℤ, Σ _ : Subshell, Subshell) → ℝ) :=
    HasIntegral.eq <| .sum (s := s) fun i _ =>
      ((term i.1 i.2.1 i.2.2).decays.mul (decays_orbital n l M)).hasIntegral.const_mul (c i)
  simp only [overlapWith, operator_mix_swap _ p]
  --> ⊢ ∫ (x : Space), operator K (fun m b c => (-1) ^ c.2 * X m b c) (mix (√2)⁻¹ (√2)⁻¹ (x, p)) * orbital n l M x = ∫ (x : Space), operator K (fun m b c => (-1) ^ c.2 * highPart t X m b c) (mix (√2)⁻¹ (√2)⁻¹ (x, p)) * orbital n l M x
  simp only [operator, sum_sigma', sum_mul, mul_assoc (_ ^ _ * _), sum, reweighted]
  refine sum_congr rfl fun i _ => ?_
  --> i : (_ : ℤ) × (_ : Subshell) × Subshell
  --> x✝ : i ∈ (helicities K).sigma fun a => (keptSubshells K a.natAbs).sigma fun a_1 => keptSubshells K a.natAbs
  --> ⊢ (long)
  split_ifs
  --> h✝ : t ≤ 2 * i.snd.fst.1 + i.snd.fst.2 + (2 * i.snd.snd.1 + i.snd.snd.2)  ⊢ (long)
  · rw [one_mul]
  --> h✝ : ¬t ≤ 2 * i.snd.fst.1 + i.snd.fst.2 + (2 * i.snd.snd.1 + i.snd.snd.2)  ⊢ (long)
  · rw [← overlapWith, (term _ _ _).overlapWith_eq_zero hM (by omega), mul_zero, mul_zero]

/-- Summation by parts turns the norms of all the high parts into one norm. Its weight, which we
call the *burden*, grows with the degree. -/
theorem sum_highPart (a : ℕ → ℕ) :
    ∑ t ∈ range (2 * (2 * K) + 1), a t * ∫ k, operator K (highPart t X) k ^ 2 =
      l2Norm (operator K (reweighted (fun _ e => √(∑ t ∈ range (e + 1), a t : ℕ)) X)) ^ 2 := by
  simp only [l2Norm_sq, integral_operator_sq, blockTrace, pairing_identityBlocks, reweighted, ← sq,
    mul_pow, sq_sqrt (Nat.cast_nonneg _), mul_sum, sum_comm (s := range (2 * _ + 1))]
  --> ⊢ ∑ x ∈ range (K + 1), ∑ x_1 ∈ keptSubshells K x, ∑ y ∈ keptSubshells K x, ∑ x_2 ∈ range (2 * (2 * K) + 1), ↑(a x_2) * (↑(degeneracy x) * ((if x_2 ≤ 2 * y.1 + y.2 + (2 * x_1.1 + x_1.2) then 1 else 0) ^ 2 * X x y x_1 ^ 2)) = ∑ x ∈ range (K + 1), ∑ x_1 ∈ keptSubshells K x, ∑ i ∈ keptSubshells K x, ↑(degeneracy x) * (↑(∑ t ∈ range (2 * i.1 + i.2 + (2 * x_1.1 + x_1.2) + 1), a t) * X x i x_1 ^ 2)
  refine sum_congr rfl fun m _ => sum_congr rfl fun b hb => sum_congr rfl fun c hc => ?_
  --> m : ℕ;  x✝ : m ∈ range (K + 1);  b : Subshell;  hb : b ∈ keptSubshells K m;  c : Subshell
  --> hc : c ∈ keptSubshells K m
  --> ⊢ ∑ x ∈ range (2 * (2 * K) + 1), ↑(a x) * (↑(degeneracy m) * ((if x ≤ 2 * c.1 + c.2 + (2 * b.1 + b.2) then 1 else 0) ^ 2 * X m c b ^ 2)) = ↑(degeneracy m) * (↑(∑ t ∈ range (2 * c.1 + c.2 + (2 * b.1 + b.2) + 1), a t) * X m c b ^ 2)
  rw [Nat.cast_sum, sum_mul, mul_sum]
  --> ⊢ … = ∑ i ∈ …, ↑(degeneracy m) * (↑(a i) * X m c b ^ 2)
  refine (sum_subset_zero_on_sdiff (by grind) (fun t ht => ?_) fun t ht => ?_).symm
  --> t : ℕ;  ht : t ∈ range (2 * (2 * K) + 1) \ range (2 * c.1 + c.2 + (2 * b.1 + b.2) + 1)
  --> ⊢ ↑(a t) * (↑(degeneracy m) * ((if t ≤ 2 * c.1 + c.2 + (2 * b.1 + b.2) then 1 else 0) ^ 2 * X m c b ^ 2)) = 0
  · simp [mem_range_succ_iff.not.1 (mem_sdiff.1 ht).2]
  --> t : ℕ;  ht : t ∈ range (2 * c.1 + c.2 + (2 * b.1 + b.2) + 1)
  --> ⊢ ↑(degeneracy m) * (↑(a t) * X m c b ^ 2) = ↑(a t) * (↑(degeneracy m) * ((if t ≤ 2 * c.1 + c.2 + (2 * b.1 + b.2) then 1 else 0) ^ 2 * X m c b ^ 2))
  · simp [mem_range_succ_iff.1 ht, mul_left_comm]

/-- **The norm of a tail at the transfer `r` of another channel.** This is the mean square of an
operator, where its two arguments have a given distance. We bound it by a norm in which high degrees
count more, and by the norm of the diagonal. A symmetric operator has only even harmonics. -/
theorem average_operator_le {a : ℕ → ℕ} (pos : 0 ≤ κ) (hr : 0 ≤ r)
    (bounds : ∀ l ≤ 2 * (2 * K),
      BoundsRadials (2 * (2 * K)) (fun e => κ * (∑ t ∈ range (e + 1), a t : ℕ)) l ∨
      Odd l ∧ ∀ m b c, X m c b = X m b c) :
    ∫ p, ∫ u, operator K X (mix (√2)⁻¹ (√2)⁻¹ (p, r • u)) ^ 2 ∂directions ≤
      κ * l2Norm (operator K (reweighted (fun _ e => √(∑ t ∈ range (e + 1), a t : ℕ)) X)) ^ 2 +
        2 * l2Norm (diagonalOf K X) ^ 2 := by
  have total (X) : HasIntegral (fun p => ∫ q, operator K X (mix (√2)⁻¹ (√2)⁻¹ (p, q)) ^ 2) _ :=
    have h := ((decays_operator K X).comp _ (isSubstitution_mix half_add_half)).sq
    ⟨h.integral.integrable,
      h.integral_prod.symm.trans (integral_mix half_add_half (operator K X · ^ 2))⟩
  --> total : ∀ (X : Blocks), HasIntegral (fun p => ∫ (q : Space), operator K X (mix (√2)⁻¹ (√2)⁻¹ (p, q)) ^ 2) (∫ (x : Space × Space), operator K X x ^ 2)
  simp only [← sum_highPart, mul_sum, ← mul_assoc κ]
  --> ⊢ … ≤ (∑ x ∈ range (2 * (2 * K) + 1), κ * ↑(a x) * ∫ (k : Space × Space), operator K (highPart x X) k ^ 2) + 2 * l2Norm (diagonalOf K X) ^ 2
  rw [l2Norm_sq]
  --> ⊢ … ≤ … + 2 * ∫ (x : Space), diagonalOf K X x ^ 2
  refine le_of_abs_le (((HasIntegral.sum fun t _ => (total _).const_mul _).add
    ((isWave_operator K X 0).decays.sq.hasIntegral.const_mul 2)).abs_integral_le fun p => ?_)
  --> p : Space
  --> ⊢ |…| ≤ (∑ i ∈ range (2 * (2 * K) + 1), κ * ↑(a i) * ∫ (q : Space), operator K (highPart i X) (mix (√2)⁻¹ (√2)⁻¹ (p, q)) ^ 2) + 2 * operator K X (mix (√2)⁻¹ (√2)⁻¹ (p, 0)) ^ 2
  have wave (X) : IsWave (2 * (2 * K)) fun q => operator K X (mix (√2)⁻¹ (√2)⁻¹ (p, q)) :=
    funext (operator_mix_swap (X := X) · p) ▸ isWave_operator K _ p
  refine (abs_of_nonneg (by positivity)).trans_le <| (wave X).average_sq_le (by bound) hr
    (fun l hl => (bounds l hl).imp (by simp [mul_sum]) (.imp_right fun symm q => ?_))
    (fun _ => wave _) fun n l M hM t ht => overlapWith_highPart hM (mem_range_succ_iff.1 ht) p
  --> l : ℕ;  hl : l ≤ 2 * (2 * K);  symm : ∀ (m : ℕ) (b c : Subshell), X m c b = X m b c;  q : Space
  --> ⊢ (fun q => operator K X (mix (√2)⁻¹ (√2)⁻¹ (p, q))) (-q) = (fun q => operator K X (mix (√2)⁻¹ (√2)⁻¹ (p, q))) q
  refine (operator_swap ..).trans ?_
  --> ⊢ operator K (fun m b c => X m c b) ((√2)⁻¹ • (p, -q).1 - (√2)⁻¹ • (p, -q).2, (√2)⁻¹ • (p, -q).1 + (√2)⁻¹ • (p, -q).2) = …
  simp [symm, mix, sub_eq_add_neg]

/-- The norm of a scalar kernel depends only on the length of the transfer. -/
theorem IsScalar.isRadial_slice (h : IsScalar f) : IsRadial fun Q => ∫ k, f (Q, k) ^ 2 := by
  intro R Q
  --> R : Space ≃ₗᵢ[ℝ] Space;  Q : Space
  --> ⊢ (fun Q => ∫ (k : Space × Space), f (Q, k) ^ 2) (R Q) = (fun Q => ∫ (k : Space × Space), f (Q, k) ^ 2) Q
  simp only [(h.decays.sq.slice _).integral_prod]
  --> ⊢ ∫ (x : Space) (y : Space), f (R Q, x, y) ^ 2 = ∫ (x : Space) (y : Space), f (Q, x, y) ^ 2
  refine (integral_comp R _).symm.trans (congrArg _ (funext fun p => ?_))
  --> p : Space  ⊢ ∫ (y : Space), f (R Q, R p, y) ^ 2 = ∫ (y : Space), f (Q, p, y) ^ 2
  exact (integral_comp R _).symm.trans (by simp only [h.invariant])

/-- A slice depends only on the length of the fixed vector, so we may average over a sphere. -/
theorem IsScalar.hasIntegral_average (h : IsScalar f) (Q : Space) :
    HasIntegral (fun k => ∫ u, f (‖Q‖ • u, k) ^ 2 ∂directions) (∫ k, f (Q, k) ^ 2) := by
  have same : ∀ᵐ u ∂directions, ∫ k, f (Q, k) ^ 2 = ∫ k, f (‖Q‖ • u, k) ^ 2 :=
    ae_directions.mono fun u hu => h.isRadial_slice.eq_of_norm_eq (by simp [norm_smul, hu])
  have := h.decays.measurable
  --> this : Measurable f
  have int : Integrable (fun x : Triple => f (‖Q‖ • x.1, x.2) ^ 2) (directions.prod volume) := by
    rw [integrable_prod_iff (Measurable.aestronglyMeasurable (by fun_prop))]
    --> ⊢ (∀ᵐ (x : Space) ∂directions, Integrable (fun y => f (‖Q‖ • (x, y).1, (x, y).2) ^ 2) volume) ∧ Integrable (fun x => ∫ (y : Space × Space), ‖f (‖Q‖ • (x, y).1, (x, y).2) ^ 2‖) directions
    simp only [norm_pow, norm_eq_abs, sq_abs]
    --> ⊢ (∀ᵐ (x : Space) ∂directions, Integrable (fun y => f (‖Q‖ • x, y) ^ 2) volume) ∧ Integrable (fun x => ∫ (y : Space × Space), f (‖Q‖ • x, y) ^ 2) directions
    exact ⟨.of_forall fun u => (h.decays.slice (‖Q‖ • u)).sq.integrable,
      (integrable_const _).congr same⟩
  exact ⟨int.integral_prod_right,
    (integral_integral_swap int).symm.trans (by simp [← integral_congr_ae same])⟩

end Jellium.Parquet

end

end Jellium.Lower.Parquet.Spheres

section Jellium.Lower.Parquet.Radials

/-!
# Sums of radial functions

We describe one-body energies by a `series` of `s` orbitals. And to establish `BoundsRadials`, we
need two bounds on a sum of radial functions: one for large radii (`sq_mul_radials_le`), and one
that can be checked numerically for the others (`sq_sum_mul_le`).
-/

open Finset MeasureTheory Real Jellium.Oscillator
open scoped Shortcuts

noncomputable section

namespace Jellium.Parquet

variable {Y c : ℝ}

theorem hasIntegral_radials_mul (s : Finset ℕ) (α β : ℕ → ℝ) (l : ℕ) :
    HasIntegral (fun x : Space => (∑ n ∈ s, α n * radial n l ‖x‖) * ∑ n ∈ s, β n * radial n l ‖x‖)
      (∑ n ∈ s, α n * β n) := by
  simp only [sum_mul_sum, mul_mul_mul_comm (α _) (radial ..)]
  --> ⊢ HasIntegral (fun x => ∑ x_1 ∈ s, ∑ x_2 ∈ s, α x_1 * β x_2 * (radial x_1 l ‖x‖ * radial x_2 l ‖x‖)) (∑ n ∈ s, α n * β n)
  exact .sum fun n hn =>
    (HasIntegral.sum fun k _ => (hasIntegral_radial_mul n k l).const_mul _).congr
      (fun _ => rfl) (by simp [hn])

/-- A series of `s` orbitals, as a function of the square of the radius. -/
def series (n : ℕ) (α : ℕ → ℝ) (s : ℝ) : ℝ := ∑ i ∈ range (n + 1), α i * profile i 0 s

/-- The coefficient of `s ^ k` in a `series`, apart from its Gaussian. -/
def seriesPower (n : ℕ) (α : ℕ → ℝ) (k : ℕ) : ℝ := ∑ i ∈ range (n + 1), α i * laguerre i 0 k

/-- A series is a polynomial times a Gaussian. -/
theorem series_eq (n : ℕ) (α : ℕ → ℝ) (s : ℝ) :
    series n α s = polynomial n (seriesPower n α) s * gauss s := by
  simp only [series, seriesPower, profile, polynomial, sum_mul, mul_sum, mul_assoc]
  --> ⊢ ∑ x ∈ range (n + 1), ∑ i ∈ range (x + 1), α x * (laguerre x 0 i * (s ^ i * gauss s)) = ∑ x ∈ range (n + 1), ∑ x_1 ∈ range (n + 1), α x_1 * (laguerre x_1 0 x * (s ^ x * gauss s))
  refine (sum_congr rfl fun i hi => sum_subset (by grind) fun k _ hk => ?_).trans sum_comm
  --> i : ℕ;  hi : i ∈ range (n + 1);  k : ℕ;  x✝ : k ∈ range (n + 1);  hk : k ∉ range (i + 1)
  --> ⊢ α i * (laguerre i 0 k * (s ^ k * gauss s)) = 0
  simp [laguerre, monicLaguerreCoeff, Nat.choose_eq_zero_of_lt (show i < k by grind)]

theorem decays_series (n : ℕ) (α : ℕ → ℝ) : Decays fun x : Space => series n α (‖x‖ ^ 2) :=
  .sum _ fun _ _ => (decays_profile ..).const_mul _

theorem integral_series_sq (n : ℕ) (α : ℕ → ℝ) :
    ∫ x : Space, series n α (‖x‖ ^ 2) ^ 2 = ∑ i ∈ range (n + 1), α i ^ 2 := by
  simpa [series, radial, sq] using (hasIntegral_radials_mul (range (n + 1)) α α 0).eq

theorem integral_series_mul {n i : ℕ} (α : ℕ → ℝ) (hi : i ∈ range (n + 1)) :
    ∫ x : Space, series n α (‖x‖ ^ 2) * profile i 0 (‖x‖ ^ 2) = α i := by
  simpa [series, radial, -mem_range, hi] using
    (hasIntegral_radials_mul (range (n + 1)) α (if · = i then 1 else 0) 0).eq

theorem series_sub {n N : ℕ} {α : ℕ → ℝ} (le : n ≤ N) (zero : ∀ i > n, α i = 0) (β : ℕ → ℝ)
    (s : ℝ) : series n α s - series N β s = series N (fun i => α i - β i) s := by
  simp only [series, sub_mul, sum_sub_distrib, sub_left_inj]
  --> ⊢ ∑ i ∈ range (n + 1), α i * profile i 0 s = ∑ x ∈ range (N + 1), α x * profile x 0 s
  exact sum_subset (by grind) (by grind)

/-- A sum of radial functions has a Gaussian envelope in a strip. -/
theorem inStrip_radials (hY : 0 < Y) (d l : ℕ) (α : ℕ → ℝ) (c : ℝ) :
    InStrip Y (fun t => (∑ n ∈ radialIndices d l, |α n|) *
        (2 ^ d * exp (0.42 * (c * Y) ^ 2) * exp (-0.15 * (c * t) ^ 2)))
      fun t => ∑ n ∈ radialIndices d l, α n * radial n l (c * t) := by
  simp only [sum_mul]
  --> ⊢ InStrip Y (fun t => ∑ i ∈ radialIndices d l, |α i| * …) …
  exact .sum hY fun n hn => (inStrip_radial_wide hY (by grind) c).const_mul le_rfl

/-- A sum of radial functions can't have a peak that is much narrower than their waves. -/
theorem sq_mul_radials_le (hY : 0 < Y) (hc : 0 < c) (L l : ℕ) (α : ℕ → ℝ) (r : ℝ) :
    c * r ^ 2 * (∑ n ∈ radialIndices (2 * L) l, α n * radial n l r) ^ 2 ≤
      (1 / (2 * π) +
          (200 * (L + 1) : ℕ) * (2 ^ (2 * L)) ^ 2 * exp (0.85 * Y ^ 2) * aliasing 0.29 Y c) *
        ∑ n ∈ radialIndices (2 * L) l, α n ^ 2 := by
  let A (r) := ∑ n ∈ radialIndices (2 * L) l, α n * radial n l r
  have norm : 4 * π * ∫ r in .Ioi 0, r ^ 2 * A r ^ 2 = ∑ n ∈ radialIndices (2 * L) l, α n ^ 2 := by
    simp only [← integral_const_mul, ← mul_assoc, ← integral_radial (A · ^ 2)]
    --> ⊢ ∫ (x : Space), A ‖x‖ ^ 2 = ∑ n ∈ radialIndices (2 * L) l, α n ^ 2
    simpa only [sq] using (hasIntegral_radials_mul _ α α l).eq
  -- The function `r ^ 2 * A r ^ 2` is positive and entire, so its integral bounds its peaks.
  have strip : InStrip Y (fun t => 100 * (L + 1) * (2 ^ (2 * L)) ^ 2 * exp (0.85 * Y ^ 2) *
      (∑ n ∈ radialIndices (2 * L) l, α n ^ 2) * exp (-0.29 * t ^ 2)) fun r => r ^ 2 * A r ^ 2 := by
    have := (inStrip_sq_exp hY).mul (inStrip_radials hY (2 * L) l α 1).sq
    --> this : InStrip Y (fun x => 100 * (rexp (1e-2 * Y ^ 2) * rexp (1e-2 * x ^ 2)) * ((∑ n ∈ radialIndices (2 * L) l, |α n|) * (2 ^ (2 * L) * rexp (0.42 * (1 * Y) ^ 2) * rexp (-0.15 * (1 * x) ^ 2))) ^ 2) fun x => x ^ 2 * (∑ n ∈ radialIndices (2 * L) l, α n * radial n l (1 * x)) ^ 2
    simp only [one_mul] at this
    --> this : InStrip Y (fun x => … * (… * (2 ^ (2 * L) * rexp (0.42 * Y ^ 2) * rexp (-0.15 * x ^ 2))) ^ 2) fun x => x ^ 2 * (∑ x_1 ∈ radialIndices (2 * L) l, α x_1 * radial x_1 l x) ^ 2
    refine this.mono fun t => ?_
    --> t : ℝ
    --> ⊢ 100 * (rexp (1e-2 * Y ^ 2) * rexp (1e-2 * t ^ 2)) * ((∑ n ∈ radialIndices (2 * L) l, |α n|) * (2 ^ (2 * L) * rexp (0.42 * Y ^ 2) * rexp (-0.15 * t ^ 2))) ^ 2 ≤ …
    grw [mul_pow, sq_sum_le_card_mul_sum_sq, show #(radialIndices (2 * L) l) ≤ L + 1 by simp; /-> ⊢ (2 * L + 1 + 1 - l) / 2 ≤ L + 1 -/ omega,
      show 0.85 * Y ^ 2 = 0.01 * Y ^ 2 + (0.42 * Y ^ 2 + 0.42 * Y ^ 2) by ring,
      show -0.29 * t ^ 2 = 0.01 * t ^ 2 + (-0.15 * t ^ 2 + -0.15 * t ^ 2) by ring]
    --> ⊢ … * ((↑(L + 1) * ∑ i ∈ radialIndices (2 * L) l, |α i| ^ 2) * … ^ 2) ≤ (100 * (↑L + 1) * (2 ^ (2 * L)) ^ 2 * rexp (1e-2 * Y ^ 2 + (0.42 * Y ^ 2 + 0.42 * Y ^ 2)) * …) * rexp (1e-2 * t ^ 2 + (-0.15 * t ^ 2 + -0.15 * t ^ 2))
    simp only [sq_abs, exp_add, Nat.cast_succ]
    --> ⊢ … * (((↑L + 1) * ∑ x ∈ radialIndices (2 * L) l, α x ^ 2) * …) ≤ (100 * (↑L + 1) * (2 ^ (2 * L)) ^ 2 * (rexp (1e-2 * Y ^ 2) * (rexp (0.42 * Y ^ 2) * rexp (0.42 * Y ^ 2))) * …) * (rexp (1e-2 * t ^ 2) * (rexp (-0.15 * t ^ 2) * rexp (-0.15 * t ^ 2)))
    exact le_of_eq (by ring)
  have peak := strip.peak
    (by simp [A, radial_neg, mul_left_comm (α _), ← mul_sum, mul_pow, pow_right_comm _ l])
    (fun _ => by positivity) (by norm_num) hc r
  --> peak : c * (r ^ 2 * A r ^ 2) ≤ (2 * ∫ (x : ℝ) in Set.Ioi 0, x ^ 2 * A x ^ 2) + 2 * (100 * (↑L + 1) * (2 ^ (2 * L)) ^ 2 * rexp (0.85 * Y ^ 2) * ∑ n ∈ radialIndices (2 * L) l, α n ^ 2) * aliasing 0.29 Y c
  rw [← norm] at peak ⊢
  --> peak : c * (r ^ 2 * A r ^ 2) ≤ … + 2 * (… * (4 * π * ∫ (r : ℝ) in Set.Ioi 0, r ^ 2 * A r ^ 2)) * aliasing 0.29 Y c
  --> ⊢ … ≤ … * (4 * π * ∫ (r : ℝ) in Set.Ioi 0, r ^ 2 * A r ^ 2)
  exact (mul_assoc ..).trans_le (peak.trans_eq (by push_cast; /-> ⊢ (2 * ∫ (x : ℝ) in Set.Ioi 0, x ^ 2 * A x ^ 2) + 2 * (100 * (↑L + 1) * (2 ^ (2 * L)) ^ 2 * rexp (0.85 * Y ^ 2) * (4 * π * ∫ (x : ℝ) in Set.Ioi 0, x ^ 2 * A x ^ 2)) * aliasing 0.29 Y c = (1 / (2 * π) + 200 * (↑L + 1) * (2 ^ (2 * L)) ^ 2 * rexp (0.85 * Y ^ 2) * aliasing 0.29 Y c) * (4 * π * ∫ (x : ℝ) in Set.Ioi 0, x ^ 2 * A x ^ 2) -/ field))

/-- The inequality of Cauchy and Schwarz, with one more term for a known sum. It helps if `u` is
close to a multiple of `v`. -/
theorem sq_sum_mul_le {s : Finset ℕ} {u v w : ℕ → ℝ} (pos : ∀ n, 0 < w n)
    (h : ∑ n ∈ s, (u n - c * v n) ^ 2 / w n + c ^ 2 / 2 ≤ 1) (α : ℕ → ℝ) :
    (∑ n ∈ s, α n * u n) ^ 2 ≤ ∑ n ∈ s, w n * α n ^ 2 + 2 * (∑ n ∈ s, α n * v n) ^ 2 := by
  let A := ∑ n ∈ s, α n * u n
  have term (n) (e : ℝ) : 2 * A * (α n * e) ≤ w n * α n ^ 2 + A ^ 2 * (e ^ 2 / w n) := by
    linear_combination two_mul_le_add_mul_sq (a := α n) (b := A * e) (pos n)
  have := sum_le_sum (s := s) fun n _ => term n (u n - c * v n)
  --> this : ∑ i ∈ s, 2 * A * (α i * (u i - c * v i)) ≤ ∑ i ∈ s, (w i * α i ^ 2 + A ^ 2 * ((u i - c * v i) ^ 2 / w i))
  simp only [sum_add_distrib, ← mul_sum, mul_sub (α _), sum_sub_distrib,
    mul_left_comm (α _)] at this
  --> this : 2 * A * (∑ x ∈ s, α x * u x - c * ∑ i ∈ s, α i * v i) ≤ ∑ x ∈ s, w x * α x ^ 2 + A ^ 2 * ∑ i ∈ s, (u i - c * v i) ^ 2 / w i
  linear_combination this + A ^ 2 * h + sq_nonneg (c * A - 2 * ∑ n ∈ s, α n * v n) / 2

end Jellium.Parquet

end

end Jellium.Lower.Parquet.Radials

section Jellium.Lower.Parquet.Twins

/-!
# The projection on a guess at the occupations

Our guess is a series of `s` orbitals. We add its `twins` to the diagonals of the tails, so we need
their multipoles, and their growth at complex transfers.

`Tails.lean` explains why that helps. The main results are `multipole_twins` and `inStrip_twins`.
-/

open Finset MeasureTheory Real Jellium.Oscillator
open scoped RealInnerProductSpace Shortcuts

noncomputable section

namespace Jellium.Parquet

variable {L : ℕ} {Y : ℝ} (K : ℕ) (α : ℕ → ℝ)

theorem _root_.Jellium.Oscillator.IsWave.add_mul {f g : Space → ℝ} (hf : IsWave L f)
    (hg : IsWave L g) (c : ℝ) :
    (IsWave L fun x => f x + c * g x) ∧ ∀ l m r,
      multipole (fun x => f x + c * g x) l m r = multipole f l m r + c * multipole g l m r := by
  refine ⟨by simpa using IsWave.sum (s := univ) (f := ![f, g]) ![1, c] (by simp [hf, hg]), ?_⟩
  --> ⊢ ∀ (l : ℕ) (m : ℤ) (r : ℝ), multipole (fun x => f x + c * g x) l m r = multipole f l m r + c * multipole g l m r
  have int {f} (h : IsWave L f) (l m) (r : ℝ) := integrable_directions
    (f := fun u => f (r • u) * harmonic l m u) (by simp only [h.eq_sum]; /-> hf : IsWave L f✝;  h : IsWave L f;  l : ℕ;  m : ℤ;  r : ℝ  ⊢ Continuous fun u => (∑ l ∈ range (L + 1), ∑ m ∈ helicities l, ∑ n ∈ radialIndices L l, overlapWith f n l m * orbital n l m (r • u)) * Oscillator.harmonic l m u -/ fun_prop)
  --> int : ∀ {f : Space → ℝ}, IsWave L f → ∀ (l : ℕ) (m : ℤ) (r : ℝ), Integrable (fun u => f (r • u) * Oscillator.harmonic l m u) directions
  simp [multipole, right_distrib, mul_assoc, integral_const_mul,
    fun l m r => integral_add (int hf l m r) ((int hg l m r).const_mul c)]

theorem twins_eq (n : ℝ → ℝ) (k : Space × Space) :
    twins n k = n (‖(mix (√2)⁻¹ (√2)⁻¹ k).1‖ ^ 2) * n (‖(mix (√2)⁻¹ (√2)⁻¹ k).2‖ ^ 2) := by
  simp only [twins, mix, ← smul_add, ← smul_sub, norm_smul, mul_pow]
  --> ⊢ n (‖k.1 + k.2‖ ^ 2 / 2) * n (‖k.1 - k.2‖ ^ 2 / 2) = n (‖(√2)⁻¹‖ ^ 2 * ‖k.1 + k.2‖ ^ 2) * n (‖(√2)⁻¹‖ ^ 2 * ‖k.1 - k.2‖ ^ 2)
  simp [div_eq_inv_mul]

theorem series_eq_sum (x : Space) :
    series K α (‖x‖ ^ 2) = ∑ n ∈ range (K + 1), α n * orbital n 0 0 x := by simp [series, orbital]

theorem isWave_twins (le : 2 * K ≤ L) (Q : Space) :
    IsWave (2 * L) fun p => twins (series K α) (Q, p) := by
  have one := IsWave.sum (s := range (K + 1)) (d := L) α fun n _ =>
    isWave_orbital (n := n) (l := 0) (by grind) 0
  --> one : IsWave L fun x => ∑ i ∈ range (K + 1), α i * orbital i 0 0 x
  simp only [twins_swap _ _ Q]
  --> ⊢ IsWave (2 * L) fun p => twins (series K α) (p, Q)
  simpa only [twins_eq, series_eq_sum, two_mul] using one.mul_mix one Q

/-- The norm of the twins is the squared norm of the series. -/
theorem l2NormLE_twins : L2NormLE (twins (series K α)) (∑ n ∈ range (K + 1), α n ^ 2) := by
  have one : L2NormLE _ _ := ⟨decays_series K α, (congrArg _ (integral_series_sq K α)).le⟩
  --> one : L2NormLE (fun x => series K α (‖x‖ ^ 2)) √(∑ i ∈ range (K + 1), α i ^ 2)
  have both := (one.prod one).mono (mul_self_sqrt (by positivity)).le
  --> both : L2NormLE (fun x => series K α (‖x.1‖ ^ 2) * series K α (‖x.2‖ ^ 2)) (∑ i ∈ range (K + 1), α i ^ 2)
  exact L2NormLE.congr ⟨both.1.comp _ (isSubstitution_mix half_add_half),
      (congrArg (√·) (integral_mix half_add_half fun k =>
        (series K α (‖k.1‖ ^ 2) * series K α (‖k.2‖ ^ 2)) ^ 2)).le⟩
    (twins_eq _) both.2

/-- The twins see only the `s` waves of an operator. -/
theorem integral_operator_mul_twins (le : K ≤ L) (X : Blocks) :
    ∫ k, operator L X (mix (√2)⁻¹ (√2)⁻¹ k) * twins (series K α) k =
      ∑ a ∈ range (K + 1), ∑ b ∈ range (K + 1), α a * α b * X 0 (a, 0) (b, 0) := by
  have one (n m) (b : Subshell) : HasIntegral (fun x => orbital n 0 0 x * orbital b.1 b.2 m x)
      (if m = 0 ∧ b = (n, 0) then 1 else 0) :=
    ⟨((decays_orbital ..).mul (decays_orbital ..)).integrable, by
      --> n : ℕ;  m : ℤ;  b : Subshell
      --> ⊢ ∫ (x : Space), orbital n 0 0 x * orbital b.1 b.2 m x = if m = 0 ∧ b = (n, 0) then 1 else 0
      rw [integral_orbital_mul (by simp)]; /-> ⊢ (if 0 = b.2 ∧ 0 = m ∧ n = b.1 then 1 else 0) = if m = 0 ∧ b = (n, 0) then 1 else 0 -/ grind only⟩
  rw [← integral_mix half_add_half]
  --> ⊢ ∫ (x : Space × Space), operator L X (mix (√2)⁻¹ (√2)⁻¹ (mix (√2)⁻¹ (√2)⁻¹ x)) * twins (series K α) (mix (√2)⁻¹ (√2)⁻¹ x) = …
  simp only [twins_eq, mix_mix half_add_half, series_eq_sum, sum_mul_sum]
  --> ⊢ ∫ (x : Space × Space), operator L X x * ∑ i ∈ range (K + 1), ∑ j ∈ range (K + 1), α i * orbital i 0 0 x.1 * (α j * orbital j 0 0 x.2) = …
  simp only [mul_sum]
  --> ⊢ ∫ (x : Space × Space), ∑ x_1 ∈ range (K + 1), ∑ i ∈ range (K + 1), operator L X x * (α x_1 * orbital x_1 0 0 x.1 * (α i * orbital i 0 0 x.2)) = …
  refine HasIntegral.eq (.sum fun a ha => .sum fun b hb => ?_)
  --> a : ℕ;  ha : a ∈ range (K + 1);  b : ℕ;  hb : b ∈ range (K + 1)
  --> ⊢ HasIntegral (fun x => operator L X x * (α a * orbital a 0 0 x.1 * (α b * orbital b 0 0 x.2))) (α a * α b * X 0 (a, 0) (b, 0))
  refine ((HasIntegral.sum (s := helicities L) fun m _ =>
    .sum (s := keptSubshells L m.natAbs) fun c _ => .sum (s := keptSubshells L m.natAbs) fun d _ =>
      ((one a m c).prod (one b m d)).const_mul (α a * α b * X m.natAbs c d))).congr (fun k => ?_) ?_
  --> k : Space × Space
  --> ⊢ operator L X k * (α a * orbital a 0 0 k.1 * (α b * orbital b 0 0 k.2)) = ∑ i ∈ helicities L, ∑ i_1 ∈ keptSubshells L i.natAbs, ∑ i_2 ∈ keptSubshells L i.natAbs, α a * α b * X i.natAbs i_1 i_2 * (orbital a 0 0 k.1 * orbital i_1.1 i_1.2 i k.1 * (orbital b 0 0 k.2 * orbital i_2.1 i_2.2 i k.2))
  · simp only [operator, sum_mul]
    --> ⊢ ∑ x ∈ helicities L, ∑ x_1 ∈ keptSubshells L x.natAbs, ∑ i ∈ keptSubshells L x.natAbs, X x.natAbs x_1 i * (orbital x_1.1 x_1.2 x k.1 * orbital i.1 i.2 x k.2) * … = …
    congr! 3
    --> x✝² : ℤ;  a✝² : x✝² ∈ helicities L;  x✝¹ : Subshell;  a✝¹ : x✝¹ ∈ keptSubshells L x✝².natAbs
    --> x✝ : Subshell;  a✝ : x✝ ∈ keptSubshells L x✝².natAbs
    --> ⊢ X x✝².natAbs x✝¹ x✝ * (orbital x✝¹.1 x✝¹.2 x✝² k.1 * orbital x✝.1 x✝.2 x✝² k.2) * … = α a * α b * X x✝².natAbs x✝¹ x✝ * (orbital a 0 0 k.1 * orbital x✝¹.1 x✝¹.2 x✝² k.1 * (orbital b 0 0 k.2 * orbital x✝.1 x✝.2 x✝² k.2))
    ring
  --> ⊢ α a * α b * X 0 (a, 0) (b, 0) = ∑ i ∈ helicities L, ∑ i_1 ∈ keptSubshells L i.natAbs, ∑ i_2 ∈ keptSubshells L i.natAbs, α a * α b * X i.natAbs i_1 i_2 * ((if i = 0 ∧ i_1 = (a, 0) then 1 else 0) * if i = 0 ∧ i_2 = (b, 0) then 1 else 0)
  · simp [ite_and, show a ≤ L ∧ b ≤ L by grind]

theorem inStrip_series_line (hY : 0 < Y) (p e : Space) :
    InStrip Y (fun t => (∑ n ∈ range (K + 1), |α n|) * 2 ^ (2 * K) *
        exp (0.42 * (‖e‖ * Y) ^ 2 + -0.15 * ‖t • e + p‖ ^ 2))
      fun t => series K α (‖t • e + p‖ ^ 2) := by
  simp only [series_eq_sum, sum_mul, mul_assoc, add_comm _ p]
  --> ⊢ InStrip Y (fun t => ∑ x ∈ range (K + 1), |α x| * (2 ^ (2 * K) * rexp (0.42 * (‖e‖ * Y) ^ 2 + -0.15 * ‖p + t • e‖ ^ 2))) fun t => ∑ n ∈ range (K + 1), α n * orbital n 0 0 (p + t • e)
  refine .sum hY fun n hn => .const_mul (.mono (inStrip_orbital_wide hY (by simp) ..) ?_) le_rfl
  --> n : ℕ;  hn : n ∈ range (K + 1)
  --> ⊢ ∀ (x : ℝ), 2 ^ (2 * n + 0) * rexp (0.42 * (‖e‖ * Y) ^ 2) * rexp (-0.15 * ‖p + x • e‖ ^ 2) ≤ 2 ^ (2 * K) * rexp (0.42 * (‖e‖ * Y) ^ 2 + -0.15 * ‖p + x • e‖ ^ 2)
  intro t
  --> t : ℝ
  --> ⊢ … * rexp (-0.15 * ‖p + t • e‖ ^ 2) ≤ 2 ^ (2 * K) * rexp (0.42 * (‖e‖ * Y) ^ 2 + -0.15 * ‖p + t • e‖ ^ 2)
  grw [exp_add, ← mul_assoc, add_zero, mem_range_succ_iff.1 hn]
  --> ⊢ 1 ≤ 2
  norm_num

/-- The twins have a Gaussian envelope at complex transfers. -/
theorem inStrip_twins (hY : 0 < Y) (p : Space) :
    InStrip Y (fun t => ((∑ n ∈ range (K + 1), |α n|) * 2 ^ (2 * K)) ^ 2 *
        exp (0.42 * Y ^ 2 - 0.15 * (t ^ 2 + ‖p‖ ^ 2)))
      fun t => twins (series K α) (t • polarAxis, p) := by
  have one (p) := inStrip_series_line K α hY p ((√2)⁻¹ • polarAxis)
  --> one : ∀ (p : Space), InStrip Y (fun t => (∑ n ∈ range (K + 1), |α n|) * 2 ^ (2 * K) * rexp (0.42 * (‖(√2)⁻¹ • polarAxis‖ * Y) ^ 2 + -0.15 * ‖t • (√2)⁻¹ • polarAxis + p‖ ^ 2)) fun t => series K α (‖t • (√2)⁻¹ • polarAxis + p‖ ^ 2)
  refine (((one ((√2)⁻¹ • p)).mul (one (-((√2)⁻¹ • p)))).congr fun t => ?_).mono fun t => ?_ <;>
    rw [smul_comm t, ← sub_eq_add_neg]
  --> t : ℝ
  --> ⊢ … = series K α (‖(√2)⁻¹ • t • polarAxis + (√2)⁻¹ • p‖ ^ 2) * series K α (‖(√2)⁻¹ • t • polarAxis - (√2)⁻¹ • p‖ ^ 2)
  · exact twins_eq ..
  --> t : ℝ
  --> ⊢ (∑ n ∈ range (K + 1), |α n|) * 2 ^ (2 * K) * rexp (0.42 * (‖(√2)⁻¹ • polarAxis‖ * Y) ^ 2 + -0.15 * ‖(√2)⁻¹ • t • polarAxis + (√2)⁻¹ • p‖ ^ 2) * ((∑ n ∈ range (K + 1), |α n|) * 2 ^ (2 * K) * rexp (0.42 * (‖(√2)⁻¹ • polarAxis‖ * Y) ^ 2 + -0.15 * ‖(√2)⁻¹ • t • polarAxis - (√2)⁻¹ • p‖ ^ 2)) ≤ …
  have norms := norm_mix half_add_half (t • polarAxis, p)
  --> norms : ‖(mix (√2)⁻¹ (√2)⁻¹ (t • polarAxis, p)).1‖ ^ 2 + ‖(mix (√2)⁻¹ (√2)⁻¹ (t • polarAxis, p)).2‖ ^ 2 = ‖(t • polarAxis, p).1‖ ^ 2 + ‖(t • polarAxis, p).2‖ ^ 2
  rw [mul_mul_mul_comm, ← sq, ← exp_add]
  --> ⊢ … * rexp (0.42 * (‖(√2)⁻¹ • polarAxis‖ * Y) ^ 2 + -0.15 * ‖(√2)⁻¹ • t • polarAxis + (√2)⁻¹ • p‖ ^ 2 + (0.42 * (‖(√2)⁻¹ • polarAxis‖ * Y) ^ 2 + -0.15 * ‖(√2)⁻¹ • t • polarAxis - (√2)⁻¹ • p‖ ^ 2)) ≤ ((∑ n ∈ range (K + 1), |α n|) * 2 ^ (2 * K)) ^ 2 * …
  gcongr _ * exp ?_
  --> ⊢ … + … ≤ 0.42 * Y ^ 2 - 0.15 * (t ^ 2 + ‖p‖ ^ 2)
  simp only [mix, norm_smul, norm_polarAxis, mul_one, norm_eq_abs, sq_abs, mul_pow] at norms ⊢
  --> norms : ‖(√2)⁻¹ • t • polarAxis + (√2)⁻¹ • p‖ ^ 2 + ‖(√2)⁻¹ • t • polarAxis - (√2)⁻¹ • p‖ ^ 2 = t ^ 2 + ‖p‖ ^ 2
  --> ⊢ 0.42 * ((√2)⁻¹ ^ 2 * Y ^ 2) + … + (0.42 * ((√2)⁻¹ ^ 2 * Y ^ 2) + …) ≤ …
  linear_combination -0.15 * norms + 0.42 * Y ^ 2 * half_add_half

/-- The multipole `l` of the power `d` of the cosine. -/
def cosineShare (d l : ℕ) : ℝ :=
  ∑ n ∈ range (d / 2 + 1), if d - 2 * n = l then d.factorial / radialNorm n l * √(2 * l + 1) else 0

theorem average_cosine_pow (d l : ℕ) (m : ℤ) :
    ∫ u, ⟪polarAxis, u⟫ ^ d * harmonic l m u ∂directions =
      if m = 0 then cosineShare d l else 0 := by
  rw [Oscillator.average_congr fun u hu => by rw [inner_pow_eq_sum, hu]]
  --> ⊢ ∫ (u : Space), (∑ n ∈ range (d / 2 + 1), ↑d.factorial / radialNorm n (d - 2 * n) * (‖polarAxis‖ ^ 2 * 1 ^ 2) ^ n * zonal (d - 2 * n) polarAxis u) * Oscillator.harmonic l m u ∂directions = …
  simp (disch := fun_prop) only [sum_mul, average_sum, mul_assoc, integral_const_mul,
    average_zonal_mul, harmonic_polarAxis]
  --> ⊢ ∑ x ∈ range (d / 2 + 1), ↑d.factorial / radialNorm x (d - 2 * x) * ((‖polarAxis‖ ^ 2 * 1 ^ 2) ^ x * if d - 2 * x = l then if m = 0 then √(2 * ↑l + 1) else 0 else 0) = …
  split_ifs <;> simp +contextual [cosineShare]

/-- The coefficient of the power `i` of the cosine between the two transfers, in one twin. -/
def twinPower (q r : ℝ) (i : ℕ) : ℝ :=
  ∑ k ∈ range (K + 1),
    seriesPower K α k * (k.choose i * (q * r) ^ i * ((q ^ 2 + r ^ 2) / 2) ^ (k - i))

/-- The multipoles of the twins, as finite sums. -/
theorem multipole_twins (q r : ℝ) (l : ℕ) (m : ℤ) :
    multipole (fun p => twins (series K α) (q • polarAxis, p)) l m r =
      if m = 0 ∧ l ≤ 2 * K then
        gauss (q ^ 2) * gauss (r ^ 2) * ∑ i ∈ range (K + 1), (-1) ^ i * twinPower K α q r i *
          ∑ k ∈ range (K + 1), twinPower K α q r k * cosineShare (i + k) l
      else 0 := by
  -- On a sphere, each twin is a polynomial in the cosine, times a Gaussian.
  have taylor (c) : polynomial K (seriesPower K α) (q * r * c + (q ^ 2 + r ^ 2) / 2) =
      ∑ i ∈ range (K + 1), twinPower K α q r i * c ^ i := by
    simp only [polynomial, twinPower, add_pow, mul_sum, sum_mul]
    --> ⊢ ∑ x ∈ range (K + 1), ∑ i ∈ range (x + 1), seriesPower K α x * ((q * r * c) ^ i * ((q ^ 2 + r ^ 2) / 2) ^ (x - i) * ↑(x.choose i)) = ∑ i ∈ range (K + 1), ∑ i_1 ∈ range (K + 1), seriesPower K α i_1 * (↑(i_1.choose i) * (q * r) ^ i * ((q ^ 2 + r ^ 2) / 2) ^ (i_1 - i)) * c ^ i
    refine (sum_congr rfl fun k hk => ?_).trans sum_comm
    --> k : ℕ;  hk : k ∈ range (K + 1)
    --> ⊢ ∑ i ∈ range (k + 1), seriesPower K α k * ((q * r * c) ^ i * ((q ^ 2 + r ^ 2) / 2) ^ (k - i) * ↑(k.choose i)) = ∑ y ∈ range (K + 1), seriesPower K α k * (↑(k.choose y) * (q * r) ^ y * ((q ^ 2 + r ^ 2) / 2) ^ (k - y)) * c ^ y
    exact sum_subset_zero_on_sdiff (by grind)
      (fun i hi => by simp [Nat.choose_eq_zero_of_lt (show k < i by grind)]) fun _ _ => by ring
  have sphere (u : Space) (hu : ‖u‖ = 1) : twins (series K α) (q • polarAxis, r • u) =
      gauss (q ^ 2) * gauss (r ^ 2) * ∑ i ∈ range (K + 1), (-1) ^ i * twinPower K α q r i *
        ∑ k ∈ range (K + 1), twinPower K α q r k * ⟪polarAxis, u⟫ ^ (i + k) := by
    have square (v : Space) (hv : ‖v‖ = 1) :
        ‖q • polarAxis + r • v‖ ^ 2 / 2 = q * r * ⟪polarAxis, v⟫ + (q ^ 2 + r ^ 2) / 2 := by
      simp [norm_add_sq_real, norm_smul, hv, inner_smul_left, inner_smul_right]
      --> ⊢ (q ^ 2 + 2 * (r * (q * ⟪polarAxis, v⟫)) + r ^ 2) / 2 = q * r * ⟪polarAxis, v⟫ + (q ^ 2 + r ^ 2) / 2
      ring
    rw [twins, sub_eq_add_neg, ← smul_neg, square u hu, square _ (by simpa), series_eq, series_eq,
      mul_mul_mul_comm, mul_comm, taylor, taylor, inner_neg_right, mul_comm (∑ _ ∈ _, _), sum_mul]
    --> ⊢ gauss (q * r * ⟪polarAxis, u⟫ + (q ^ 2 + r ^ 2) / 2) * gauss (q * r * -⟪polarAxis, u⟫ + (q ^ 2 + r ^ 2) / 2) * ∑ i ∈ range (K + 1), twinPower K α q r i * (-⟪polarAxis, u⟫) ^ i * ∑ x ∈ range (K + 1), twinPower K α q r x * ⟪polarAxis, u⟫ ^ x = …
    congr 1
    --> ⊢ … = gauss (q ^ 2) * gauss (r ^ 2)
    · rw [gauss_mul_gauss, gauss_mul_gauss]
      --> ⊢ rexp (-(q * r * ⟪polarAxis, u⟫ + (q ^ 2 + r ^ 2) / 2 + …) / 4) / √(2 * π) ^ 3 = rexp (-(q ^ 2 + r ^ 2) / 4) / √(2 * π) ^ 3
      ring_nf
    --> ⊢ ∑ i ∈ range (K + 1), twinPower K α q r i * (-⟪polarAxis, u⟫) ^ i * ∑ x ∈ range (K + 1), twinPower K α q r x * ⟪polarAxis, u⟫ ^ x = ∑ i ∈ range (K + 1), (-1) ^ i * twinPower K α q r i * ∑ k ∈ range (K + 1), twinPower K α q r k * ⟪polarAxis, u⟫ ^ (i + k)
    · simp only [mul_sum]
      --> ⊢ ∑ x ∈ range (K + 1), ∑ i ∈ range (K + 1), twinPower K α q r x * (-⟪polarAxis, u⟫) ^ x * (twinPower K α q r i * ⟪polarAxis, u⟫ ^ i) = ∑ x ∈ range (K + 1), ∑ i ∈ range (K + 1), (-1) ^ x * twinPower K α q r x * (twinPower K α q r i * ⟪polarAxis, u⟫ ^ (x + i))
      exact sum_congr rfl fun _ _ => sum_congr rfl fun _ _ => by ring
  -- We know the multipoles of the powers of the cosine.
  rw [multipole, Oscillator.average_congr fun u hu => by rw [sphere u hu]]
  --> ⊢ ∫ (u : Space), (gauss (q ^ 2) * gauss (r ^ 2) * ∑ i ∈ range (K + 1), (-1) ^ i * twinPower K α q r i * ∑ k ∈ range (K + 1), twinPower K α q r k * ⟪polarAxis, u⟫ ^ (i + k)) * Oscillator.harmonic l m u ∂directions = …
  simp (disch := fun_prop) only [sum_mul, average_sum, mul_assoc, integral_const_mul,
    average_cosine_pow, ite_and]
  --> ⊢ gauss (q ^ 2) * (gauss (r ^ 2) * ∑ x ∈ range (K + 1), (-1) ^ x * (twinPower K α q r x * ∑ x_1 ∈ range (K + 1), twinPower K α q r x_1 * if m = 0 then cosineShare (x + x_1) l else 0)) = if m = 0 then if l ≤ 2 * K then gauss (q ^ 2) * (gauss (r ^ 2) * ∑ x ∈ range (K + 1), (-1) ^ x * (twinPower K α q r x * ∑ k ∈ range (K + 1), twinPower K α q r k * cosineShare (x + k) l)) else 0 else 0
  split_ifs
  --> h✝¹ : m = 0;  h✝ : l ≤ 2 * K
  --> ⊢ gauss (q ^ 2) * (gauss (r ^ 2) * ∑ x ∈ range (K + 1), (-1) ^ x * (twinPower K α q r x * ∑ x_1 ∈ range (K + 1), twinPower K α q r x_1 * cosineShare (x + x_1) l)) = …
  · rfl
  --> h✝¹ : m = 0;  h✝ : ¬l ≤ 2 * K
  --> ⊢ gauss (q ^ 2) * (gauss (r ^ 2) * ∑ x ∈ range (K + 1), (-1) ^ x * (twinPower K α q r x * ∑ x_1 ∈ range (K + 1), twinPower K α q r x_1 * cosineShare (x + x_1) l)) = 0
  · rw [sum_eq_zero fun i _ => ?_, mul_zero, mul_zero]
    --> i : ℕ;  x✝ : i ∈ range (K + 1)
    --> ⊢ (-1) ^ i * (twinPower K α q r i * ∑ x ∈ range (K + 1), twinPower K α q r x * cosineShare (i + x) l) = 0
    rw [sum_eq_zero fun k _ => ?_, mul_zero, mul_zero]
    --> k : ℕ;  x✝ : k ∈ range (K + 1)  ⊢ twinPower K α q r k * cosineShare (i + k) l = 0
    exact mul_eq_zero_of_right _ (sum_eq_zero fun _ _ => ite_eq_right (by grind))
  --> h✝ : ¬m = 0
  --> ⊢ gauss (q ^ 2) * (gauss (r ^ 2) * ∑ x ∈ range (K + 1), (-1) ^ x * (twinPower K α q r x * ∑ x ∈ range (K + 1), twinPower K α q r x * 0)) = 0
  · simp

end Jellium.Parquet

end

end Jellium.Lower.Parquet.Twins

section Jellium.Lower.Parquet.Growth

/-!
# The tails are entire functions of the transfer

The weight is a step function, which moves with the transfer `Q`. But we can move the kernels
instead (`HasMass.fades_between`). So the tails and the self-energy are entire functions of the
length of `Q`, whatever the weight, and their values at the nodes bound them everywhere.

`Fades` bounds a kernel in a strip, with a Gaussian in each of the other two vectors, so that we can
integrate over them. The results are `Sampling.IsValid.isTail` and
`Sampling.IsValid.isTame_selfEnergyOf_sub`.
-/

open Finset MeasureTheory Real Jellium.Oscillator
open Jellium.Math (midNode)
open scoped Shortcuts

noncomputable section

namespace Jellium.Parquet

variable {K : ℕ} {M B Y ν : ℝ} {f g l S T : Triple → ℝ} {b b' w : ℝ → ℝ} {e : Space → ℝ}

/-! ### Kernels that are analytic in their transfer -/

/-- A Gaussian that is wider than all orbitals, and whose norm is just below one. -/
def fade (x : Space) : ℝ := exp (-0.15 * ‖x‖ ^ 2) / 6

theorem fade_pos (x : Space) : 0 < fade x := by unfold fade; /-> ⊢ 0 < rexp (-0.15 * ‖x‖ ^ 2) / 6 -/ positivity

theorem fade_le_one (x : Space) : fade x ≤ 1 := by
  grw [fade, exp_le_one_iff.2 (by nlinarith)]
  --> ⊢ 1 / 6 ≤ 1
  norm_num

/-- A positive function whose integral is at most one. -/
structure IsThin (ρ : Space → ℝ) : Prop where
  pos x : 0 < ρ x
  sum : ∃ c, HasIntegral ρ c ∧ c ≤ 1

theorem isThin_fade_sq : IsThin (fade · ^ 2) := by
  have gaussian := (hasIntegral_gaussian (δ := 0.3) (by norm_num) 0).mul_const 36⁻¹
  --> gaussian : HasIntegral (fun x => rexp (-0.3 * ‖x - 0‖ ^ 2) * 36⁻¹) (√(π / 0.3) ^ 3 * 36⁻¹)
  refine ⟨fun x => pow_pos (fade_pos x) 2, _,
    gaussian.congr (fun x => by rw [fade, div_pow, ← exp_nat_mul, sub_zero]; ring_nf) rfl, ?_⟩
  --> ⊢ √(π / 0.3) ^ 3 * 36⁻¹ ≤ 1
  grw [show √(π / 0.3) ≤ 3.3 from sqrt_le_iff.2 (by grw [pi_lt_d4]; /-> ⊢ 0 ≤ 3.3 ∧ 3.1416 / 0.3 ≤ 3.3 ^ 2 -/ norm_num)]
  --> ⊢ 3.3 ^ 3 * 36⁻¹ ≤ 1
  norm_num

theorem isThin_fade : IsThin (fade · / 16) := by
  refine ⟨fun x => by positivity [fade_pos x], _,
    ((hasIntegral_gaussian (δ := 0.15) (by norm_num) 0).mul_const 96⁻¹).congr
      (fun x => by rw [fade, sub_zero]; ring) rfl, ?_⟩
  --> ⊢ √(π / 0.15) ^ 3 * 96⁻¹ ≤ 1
  grw [show √(π / 0.15) ≤ 4.578 from sqrt_le_iff.2 (by grw [pi_lt_d4]; /-> ⊢ 0 ≤ 4.578 ∧ 3.1416 / 0.15 ≤ 4.578 ^ 2 -/ norm_num)]
  --> ⊢ 4.578 ^ 3 * 96⁻¹ ≤ 1
  norm_num

/-- We can integrate analytic functions over a vector in which their bounds are thin, even if the
centre of these moves. -/
theorem IsThin.integral {ρ : Space → ℝ} (thin : IsThin ρ) {β F : Space → ℝ → ℝ} (v : Space)
    (h : ∀ p, InStrip Y (β p) (F p)) (le : ∀ p t, β p t ≤ b t * ρ (p + t • v))
    (hF : ∀ t, Measurable (F · t) := by fun_prop) (hb : Continuous b := by fun_prop) :
    InStrip Y b fun t => ∫ p, F p t :=
  have ⟨_, sum, one⟩ := thin.sum
  .integral (fun p => (h p).mono (le p)) hF fun t => ⟨_, (sum.comp_add _).const_mul (b t),
    mul_le_of_le_one_right
      (nonneg_of_mul_nonneg_left (((h 0).nonneg t).trans (le 0 t)) (thin.pos _)) one⟩

/-- A kernel is analytic in the length of its transfer, up to the distance `Y` from the real line.
There it is at most `b`, times `fade` in each of the other two vectors. -/
def Fades (Y : ℝ) (b : ℝ → ℝ) (S : Triple → ℝ) : Prop :=
  ∀ k : Space × Space, InStrip Y (b · * (fade k.1 * fade k.2)) fun t => S (t • polarAxis, k)

namespace Fades

variable (h : Fades Y b S)
include h

theorem nonneg (t : ℝ) : 0 ≤ b t :=
  nonneg_of_mul_nonneg_left ((h 0).nonneg t) (mul_pos (fade_pos _) (fade_pos _))

theorem mono (hb : ∀ t, b t ≤ b' t) : Fades Y b' S := fun k =>
  (h k).mono fun t => mul_le_mul_of_nonneg_right (hb t) (mul_pos (fade_pos _) (fade_pos _)).le

theorem add (h' : Fades Y b' T) : Fades Y (fun t => b t + b' t) fun x => S x + T x :=
  fun k => ((h k).add (h' k)).mono fun _ => (add_mul ..).ge

protected theorem mixed : Fades Y b (mixed S) := fun k => (h (mix _ _ k)).mono fun t => by
  --> ⊢ b t * (fade (mix (√2)⁻¹ (√2)⁻¹ k).1 * fade (mix (√2)⁻¹ (√2)⁻¹ k).2) ≤ b t * (fade k.1 * fade k.2)
  simp only [fade, div_mul_div_comm, ← exp_add, ← mul_add, norm_mix half_add_half, le_rfl]

protected theorem evenPart : Fades Y b (evenPart S) := fun ⟨x, y⟩ =>
  ((((h (x, y)).add (h (-x, -y))).add ((h (-x, y)).add (h (x, -y)))).const_mul (c := 4⁻¹) (M := 4⁻¹)
    (by simp)).mono
    fun t => le_of_eq (by simp only [fade, norm_neg]; /-> ⊢ 4⁻¹ * (b t * (rexp (-0.15 * ‖x‖ ^ 2) / 6 * (rexp (-0.15 * ‖y‖ ^ 2) / 6)) + b t * (rexp (-0.15 * ‖x‖ ^ 2) / 6 * (rexp (-0.15 * ‖y‖ ^ 2) / 6)) + (b t * (rexp (-0.15 * ‖x‖ ^ 2) / 6 * (rexp (-0.15 * ‖y‖ ^ 2) / 6)) + b t * (rexp (-0.15 * ‖x‖ ^ 2) / 6 * (rexp (-0.15 * ‖y‖ ^ 2) / 6)))) = b t * (rexp (-0.15 * ‖x‖ ^ 2) / 6 * (rexp (-0.15 * ‖y‖ ^ 2) / 6)) -/ ring)

protected theorem blend {r : ℝ} (hr : |r| ≤ 3) : Fades Y (3 * b ·) (blend r S) := fun k =>
  (((h k).const_mul le_rfl).add ((h (k.2, k.1)).const_mul le_rfl)).mono fun t => by
    --> ⊢ |(1 + r) / 2| * (b t * (fade k.1 * fade k.2)) + |(1 - r) / 2| * (b t * (fade (k.2, k.1).1 * fade (k.2, k.1).2)) ≤ (fun x => 3 * b x) t * (fade k.1 * fade k.2)
    rw [mul_comm (fade k.2), ← add_mul, mul_assoc]
    --> ⊢ (|(1 + r) / 2| + |(1 - r) / 2|) * (b t * (fade k.1 * fade k.2)) ≤ 3 * (b t * (fade k.1 * fade k.2))
    exact mul_le_mul_of_nonneg_right (by grind only [abs, max_def]) ((h k).nonneg t)

theorem trace (hS : Measurable S) {s : ℝ} (sign : |s| = 1) (hb : Continuous b := by fun_prop) :
    InStrip Y b fun t => traceOf S s (t • polarAxis) :=
  isThin_fade_sq.integral 0 (fun y => h (y, s • y)) (by simp [fade, norm_smul, sign, sq])

theorem integral_sq_slice (hS : Measurable S) (x : Space) (hb : Continuous b := by fun_prop) :
    InStrip Y (b · ^ 2 * fade x ^ 2) fun t => ∫ y, S (t • polarAxis, x, y) ^ 2 :=
  isThin_fade_sq.integral 0 (fun y => (h (x, y)).sq) (by simp [mul_pow, mul_assoc])

theorem integral_sq (hS : Decays S) (hb : Continuous b := by fun_prop) :
    InStrip Y (b · ^ 2) fun t => ∫ k, S (t • polarAxis, k) ^ 2 := by
  simp only [(hS.slice _).sq.integral_prod]
  --> ⊢ InStrip Y (fun x => b x ^ 2) fun t => ∫ (x : Space) (y : Space), S (t • polarAxis, x, y) ^ 2
  exact isThin_fade_sq.integral 0 (h.integral_sq_slice hS.1 ·) (by simp)
    fun _ => (hS.slice _).sq.integral.measurable

end Fades

/-- The *mass* of a kernel of order `K` is a norm in which each degree counts half as much as the
next, and the highest fully. It tells how fast the kernel can grow. -/
def HasMass (K : ℕ) (M : ℝ) (f : Triple → ℝ) : Prop :=
  ∃ C, Expands K f C ∧ l2Norm (synthesis K (sharpened 2⁻¹ C)) ≤ 2 ^ (2 * K) * M

namespace HasMass

variable (h : HasMass K M f)
include h

theorem isScalar : IsScalar f := isScalar_of_mem h.choose_spec.1.mem

variable (hY : 0 < Y)
include hY

/-- The growth of a kernel of mass `M` at complex transfers. The middle vector may move along with
the transfer. -/
theorem inStrip {v : Space} (hv : ‖v‖ ^ 2 ≤ 2⁻¹) (y z : Space) :
    InStrip Y (fun t => kernelBound K M Y t * (fade (y + t • v) * fade z))
      fun t => f (t • polarAxis, y + t • v, z) := by
  obtain ⟨C, hC, mass⟩ := h
  --> C : Coeffs;  hC : Expands K f C;  mass : l2Norm (synthesis K (sharpened 2⁻¹ C)) ≤ 2 ^ (2 * K) * M
  have strip := hC.inStrip mass hY 0 y z polarAxis v 0
  --> strip : InStrip Y (fun t => 27e-3 * (2 ^ (2 * K) * M) * rexp (0.42 * (‖polarAxis‖ ^ 2 + ‖v‖ ^ 2 + ‖0‖ ^ 2) * Y ^ 2) * rexp (-0.15 * (‖0 + t • polarAxis‖ ^ 2 + ‖y + t • v‖ ^ 2 + ‖z + t • 0‖ ^ 2))) fun t => f (0 + t • polarAxis, y + t • v, z + t • 0)
  simp only [zero_add, smul_zero, add_zero, norm_smul, norm_polarAxis, norm_zero, mul_one,
    norm_eq_abs, sq_abs, mul_add (-_ : ℝ), exp_add] at strip
  --> strip : InStrip Y (fun t => 27e-3 * (2 ^ (2 * K) * M) * rexp (0.42 * (1 ^ 2 + ‖v‖ ^ 2 + 0 ^ 2) * Y ^ 2) * (rexp (-0.15 * t ^ 2) * rexp (-0.15 * ‖y + t • v‖ ^ 2) * rexp (-0.15 * ‖z‖ ^ 2))) fun t => f (t • polarAxis, y + t • v, z)
  have := (l2Norm_nonneg _).trans mass
  --> this : 0 ≤ 2 ^ (2 * K) * M
  refine strip.mono fun t => ?_
  --> t : ℝ
  --> ⊢ 27e-3 * (2 ^ (2 * K) * M) * rexp (0.42 * (1 ^ 2 + ‖v‖ ^ 2 + 0 ^ 2) * Y ^ 2) * (rexp (-0.15 * t ^ 2) * rexp (-0.15 * ‖y + t • v‖ ^ 2) * rexp (-0.15 * ‖z‖ ^ 2)) ≤ …
  grw [hv, show (0.027 : ℝ) ≤ 36⁻¹ by norm_num, kernelBound, fade, fade]
  --> ⊢ 36⁻¹ * (2 ^ (2 * K) * M) * rexp (0.42 * (1 ^ 2 + 2⁻¹ + 0 ^ 2) * Y ^ 2) * … ≤ M * 2 ^ (2 * K) * rexp (0.63 * Y ^ 2) * rexp (-0.15 * t ^ 2) * (rexp (-0.15 * ‖y + t • v‖ ^ 2) / 6 * (rexp (-0.15 * ‖z‖ ^ 2) / 6))
  exact le_of_eq (by ring_nf)

theorem fades : Fades Y (kernelBound K M Y) f := fun k => by
  --> ⊢ InStrip Y (fun x => kernelBound K M Y x * (fade k.1 * fade k.2)) fun t => f (t • polarAxis, k)
  simpa using h.inStrip hY (v := 0) (by simp) k.1 k.2

/-- **A product is analytic, although its weight isn't.** -/
theorem fades_between (h' : HasMass K M g) (hw : Measurable w) (bound : ∀ r, |w r| ≤ B) (σ : ℝ)
    (hσ : σ ^ 2 ≤ 1 := by norm_num) : Fades Y (B * kernelBound K M Y · ^ 2) (between w σ f g) := by
  intro k
  --> k : Space × Space
  --> ⊢ InStrip Y (fun x => … x * (fade k.1 * fade k.2)) fun t => between w σ f g (t • polarAxis, k)
  let v := -(σ / √2) • polarAxis
  -- Shift the variable of integration, so that the weight stays where it is.
  have moved (t : ℝ) : between w σ f g (t • polarAxis, k) = ∫ z,
      w ‖√2 • z‖ * (f (t • polarAxis, z + t • v, k.1) * g (t • polarAxis, z + t • v, k.2)) := by
    rw [between, ← integral_add_right_eq_self _ (t • v)]
    --> ⊢ ∫ (x : Space), w ‖√2 • (x + t • v) + σ • (t • polarAxis, k).1‖ * (f ((t • polarAxis, k).1, x + t • v, (t • polarAxis, k).2.1) * g ((t • polarAxis, k).1, x + t • v, (t • polarAxis, k).2.2)) ∂volume = …
    congr! 5 with z
    --> ⊢ √2 • (x✝ + t • v) + σ • (t • polarAxis, k).1 = √2 • x✝
    unfold v
    --> ⊢ √2 • (x✝ + t • -(σ / √2) • polarAxis) + σ • (t • polarAxis, k).1 = √2 • x✝
    match_scalars <;> field
  have short : ‖v‖ ^ 2 ≤ 2⁻¹ := by simp [v, norm_smul, div_pow]; /-> ⊢ σ ^ 2 / 2 ≤ 2⁻¹ -/ linarith
  have := h.isScalar.decays.measurable
  --> this : Measurable f
  have := h'.isScalar.decays.measurable
  --> this : Measurable g
  simp only [moved]
  --> ⊢ InStrip Y (fun x => B * kernelBound K M Y x ^ 2 * (fade k.1 * fade k.2)) fun t => ∫ (z : Space), w ‖√2 • z‖ * (f (t • polarAxis, z + t • v, k.1) * g (t • polarAxis, z + t • v, k.2))
  exact isThin_fade_sq.integral v
    (fun z => ((h.inStrip hY short z k.1).mul (h'.inStrip hY short z k.2)).const_mul (bound _))
    fun z t => le_of_eq (by ring)

theorem fades_squared : Fades Y (kernelBound K M Y · ^ 2) (squared f) := by
  simpa using h.fades_between hY h measurable_const (fun _ => abs_one.le) 0

/-- A shift of the integral takes `t` out of the amplitude `e`, which needn't be analytic. -/
theorem inStrip_commutator (he : Measurable e) (bound : ∀ x, |e x| ≤ B) :
    InStrip Y (256 * B * kernelBound K M Y ·) fun t => commutator e f (t • polarAxis) := by
  let v := (√2)⁻¹ • polarAxis
  have moved (t : ℝ) : commutator e f (t • polarAxis) =
      ∫ z, e ((√2 / √3) • z) * ∫ p, orbital 0 0 0 p * f (t • polarAxis, z + t • v, p) := by
    rw [commutator, ← integral_add_right_eq_self _ (t • v)]
    --> ⊢ ∫ (x : Space), e ((√2 / √3) • (x + t • v) - (√3)⁻¹ • t • polarAxis) * ∫ (p : Space), orbital 0 0 0 p * f (t • polarAxis, x + t • v, p) ∂volume = …
    congr! 4 with z
    --> ⊢ (√2 / √3) • (x✝ + t • v) - (√3)⁻¹ • t • polarAxis = (√2 / √3) • x✝
    unfold v
    --> ⊢ (√2 / √3) • (x✝ + t • (√2)⁻¹ • polarAxis) - (√3)⁻¹ • t • polarAxis = (√2 / √3) • x✝
    match_scalars <;> field
  have ground (p) : |orbital 0 0 0 p| ≤ 1 := by
    have := (inStrip_orbital_wide (l := 0) (m := 0) hY le_rfl 0 p 0).abs_le 0
    --> this : |orbital 0 0 0 (p + 0 • 0)| ≤ 2 ^ (2 * 0 + 0) * rexp (0.42 * (‖0‖ * Y) ^ 2) * rexp (-0.15 * ‖p + 0 • 0‖ ^ 2)
    rw [smul_zero, add_zero] at this
    --> this : |orbital 0 0 0 p| ≤ 2 ^ (2 * 0 + 0) * rexp (0.42 * (‖0‖ * Y) ^ 2) * rexp (-0.15 * ‖p‖ ^ 2)
    exact this.trans (by norm_num)
  have := h.isScalar.decays.measurable
  --> this : Measurable f
  have := (decays_orbital 0 0 0).measurable
  --> this : Measurable (orbital 0 0 0)
  have inner (z) := isThin_fade.integral (b := fun t => 16 * kernelBound K M Y t * fade (z + t • v))
    0 (fun p => (h.inStrip hY (v := v) (by simp [v, norm_smul]) z p).const_mul (ground p))
    (fun _ _ => le_of_eq (by rw [smul_zero, add_zero]; ring)) (hb := by unfold fade; /-> z : Space  ⊢ Continuous fun t => 16 * kernelBound K M Y t * (rexp (-0.15 * ‖z + t • v‖ ^ 2) / 6) -/ fun_prop)
  --> inner : ∀ (z : Space), InStrip Y (fun t => 16 * kernelBound K M Y t * fade (z + t • v)) fun t => ∫ (p : Space), orbital 0 0 0 p * f (t • polarAxis, z + t • v, p)
  simp only [moved]
  --> ⊢ InStrip Y … fun t => ∫ (z : Space), e ((√2 / √3) • z) * ∫ (p : Space), orbital 0 0 0 p * f (t • polarAxis, z + t • v, p)
  exact isThin_fade.integral v (fun z => (inner z).const_mul (bound _))
    (fun _ _ => le_of_eq (by ring))
    fun t => .mul (by fun_prop) (StronglyMeasurable.integral_prod_right (by fun_prop)).measurable

end HasMass

/-! ### The tails -/

/-- What we compute at one transfer `Q`, to establish `IsTail`. -/
structure HasSlice (f : Triple → ℝ) (r : ℝ) (n : ℝ → ℝ) (tilt : ℝ) (Q : Space) (claim : ℕ → ℝ) :
    Prop where
  /-- The norm in the tail's own channel. -/
  own : l2Norm (fun k => blend √r f (Q, k)) ≤ claim claimNorm
  /-- The norm on each sphere of the last transfer (`sign = 0`) or of the middle one. -/
  crossed : ∀ sign < 2, ∀ q ≥ (0 : ℝ),
    √(∫ p, ∫ u, blend ((-1) ^ sign * r) f (Q, p, q • u) ^ 2 ∂directions) ≤ claim (sign + 1)
  /-- The norm where the last transfer is zero, after a tilt. -/
  forward : l2Norm (fun p => blend r f (Q, p, 0) + tilt * twins n (Q, p)) ≤ claim claimForward
  /-- The overlap with the twins. We need it only for the tail of charge at `Q = 0`. -/
  overlap : ∫ k, f (Q, k) * twins n k ≤ claim claimOverlap

theorem IsScalar.isRadial_traceOf (h : IsScalar S) (σ : ℝ) : IsRadial (traceOf S σ) := fun R _ =>
  (integral_comp R _).symm.trans (by simp only [traceOf, ← map_smul, h.invariant])

theorem IsScalar.isRadial_commutator (h : IsScalar g) (he : IsRadial e) :
    IsRadial (commutator e g) := fun R Q =>
  have inner (z) : ∫ p, orbital 0 0 0 p * g (R Q, R z, p) = ∫ p, orbital 0 0 0 p * g (Q, z, p) :=
    (integral_comp R _).symm.trans (by simp [orbital, h.invariant])
  (integral_comp R _).symm.trans (by simp only [commutator, inner, ← map_smul, ← map_sub, he R])

namespace Sampling

variable {s : Sampling} {claim α : ℕ → ℝ} {tilt : ℝ}

@[fun_prop] theorem continuous_majorant : Continuous (s.majorant Y) := by
  unfold majorant
  --> ⊢ Continuous fun t => 6 * s.bound * kernelBound s.order s.mass Y t * (100 + kernelBound s.order s.mass Y t)
  fun_prop

namespace IsValid

variable (valid : s.IsValid)
include valid

/-- From bounds at the nodes to an integral over all transfers, by symmetry and the midpoint
rule. -/
theorem sqrt_le_total {h : Space × Space → ℝ} {c : ℝ}
    (sum : HasIntegral h c) (measurable : Measurable h)
    (nodes : ∀ j < s.count, √(∫ p, h (midNode s.spacing j • polarAxis, p)) ≤ claim j)
    (invariant : ∀ (R : Space ≃ₗᵢ[ℝ] Space) Q p, h (R Q, R p) = h (Q, p))
    (strip : ∀ Y > 0, ∀ p,
      InStrip Y (fun t => (s.majorant Y t * fade p) ^ 2) fun t => h (t • polarAxis, p))
    (pos : ∀ k, 0 ≤ h k := by intro; positivity) : √c ≤ s.total claim := by
  rw [sum.eq.symm.trans (integral_prod _ sum.integrable)]
  --> ⊢ √(∫ (x : Space) (y : Space), h (x, y)) ≤ s.total claim
  refine IsTame.le_total valid ⟨fun R Q => ?_, fun _ => integral_nonneg fun _ => pos _,
    fun Y hY => isThin_fade_sq.integral 0 (strip Y hY) (by simp [mul_pow])⟩ nodes
  --> R : Space ≃ₗᵢ[ℝ] Space;  Q : Space  ⊢ ∫ (y : Space), h (R Q, y) = ∫ (y : Space), h (Q, y)
  exact (integral_comp R _).symm.trans (by simp only [invariant])

/-- The norm at a fixed transfer `q` of another channel doesn't depend on the direction of `q`. So
at each node we need only the mean over a sphere. -/
theorem l2NormLE_crossed (h : IsScalar S) (fades : ∀ Y > 0, Fades Y (s.majorant Y) S) (q : Space)
    (nodes : ∀ j < s.count,
      √(∫ p, ∫ u, S (midNode s.spacing j • polarAxis, p, ‖q‖ • u) ^ 2 ∂directions) ≤ claim j) :
    L2NormLE (fun k : Space × Space => S (k.1, k.2, q)) (s.total claim) := by
  have := h.decays.measurable
  --> this : Measurable S
  refine ⟨h.swap₁₂.swap₀₁.decays.slice q,
    valid.sqrt_le_total (h.swap₁₂.swap₀₁.hasIntegral_average q)
      (StronglyMeasurable.integral_prod_right (by fun_prop)).measurable nodes (fun R Q p => ?_)
      fun Y hY p => ?_⟩
  --> R : Space ≃ₗᵢ[ℝ] Space;  Q p : Space  ⊢ (long)
  · exact (average_comp R _).symm.trans (by simp only [← map_smul, h.invariant])
  --> Y : ℝ;  hY : Y > 0;  p : Space
  --> ⊢ InStrip Y (fun t => (s.majorant Y t * fade p) ^ 2) fun t => ∫ (u : Space), S (((‖q‖ • u, t • polarAxis, p).2.1, (‖q‖ • u, t • polarAxis, p).1, (‖q‖ • u, t • polarAxis, p).2.2).1, ((‖q‖ • u, t • polarAxis, p).2.1, (‖q‖ • u, t • polarAxis, p).1, (‖q‖ • u, t • polarAxis, p).2.2).2.2, ((‖q‖ • u, t • polarAxis, p).2.1, (‖q‖ • u, t • polarAxis, p).1, (‖q‖ • u, t • polarAxis, p).2.2).2.1) ^ 2 ∂directions
  · have one (u : Space) := ((fades Y hY (p, ‖q‖ • u)).mono fun t =>
      mul_le_mul_of_nonneg_left
        (mul_le_of_le_one_right (fade_pos p).le (fade_le_one _)) ((fades Y hY).nonneg t)).sq
    --> one : ∀ (u : Space), InStrip Y (fun x => (s.majorant Y x * fade (p, ‖q‖ • u).1) ^ 2) fun x => S (x • polarAxis, p, ‖q‖ • u) ^ 2
    exact (Math.Strip.integral hY one (fun _ => by fun_prop) fun z _ =>
      ⟨_, integrable_const ((s.majorant Y z.re * fade p) ^ 2), by simp, by simp⟩).congr
      fun _ => integral_ofReal

/-- The norm of a tail where its last transfer is zero, after a tilt, from the values at the
nodes. -/
theorem l2NormLE_tilted (h : IsScalar S) (fades : ∀ Y > 0, Fades Y (s.majorant Y) S)
    (small : |tilt| * (∑ n ∈ range (s.order / 2 + 1), |α n|) ^ 2 ≤ s.mass)
    (nodes : ∀ j < s.count,
      letI Q := midNode s.spacing j • polarAxis
      l2Norm (fun p => S (Q, p, 0) + tilt * twins (series (s.order / 2) α) (Q, p)) ≤ claim j) :
    L2NormLE (fun k => S (k.1, k.2, 0) + tilt * twins (series (s.order / 2) α) k)
      (s.total claim) := by
  have decays := (h.swap₁₂.swap₀₁.decays.slice 0).add
    ((l2NormLE_twins (s.order / 2) α).1.const_mul tilt)
  --> decays : Decays fun x => S (((0, x).2.1, (0, x).1, (0, x).2.2).1, ((0, x).2.1, (0, x).1, (0, x).2.2).2.2, ((0, x).2.1, (0, x).1, (0, x).2.2).2.1) + tilt * twins (series (s.order / 2) α) x
  refine ⟨decays, valid.sqrt_le_total decays.sq.hasIntegral decays.sq.measurable nodes
    (fun R Q p => ?_) fun Y hY p =>
      (((fades Y hY (p, 0)).add ((inStrip_twins _ α hY p).const_mul le_rfl)).mono fun t => ?_).sq⟩
  --> R : Space ≃ₗᵢ[ℝ] Space;  Q p : Space  ⊢ (long)
  · simp only [← h.invariant R Q, map_zero, twins, ← R.map_add, ← R.map_sub, R.norm_map]
  --> Y : ℝ;  hY : Y > 0;  p : Space;  t : ℝ
  --> ⊢ s.majorant Y t * (fade (p, 0).1 * fade (p, 0).2) + |tilt| * (((∑ n ∈ range (s.order / 2 + 1), |α n|) * 2 ^ (2 * (s.order / 2))) ^ 2 * rexp (0.42 * Y ^ 2 - 0.15 * (t ^ 2 + ‖p‖ ^ 2))) ≤ s.majorant Y t * fade p
  obtain ⟨mass, bound, -⟩ := valid
  -- The tilt is so small that the sum stays below the majorant.
  --> mass : 0 < s.mass;  bound : 1 ≤ s.bound;  spacing_pos✝ : 0 < s.spacing;  count_pos✝ : 0 < s.count
  have le : 600 * s.mass * 2 ^ (2 * s.order) * exp (0.42 * Y ^ 2) * exp (-0.15 * t ^ 2) ≤
      s.majorant Y t := by
    grw [majorant, kernelBound, ← bound, ← le_add_of_nonneg_right (by positivity),
      show (0.42 : ℝ) ≤ 0.63 by norm_num]
    --> ⊢ 600 * s.mass * 2 ^ (2 * s.order) * rexp (0.63 * Y ^ 2) * rexp (-0.15 * t ^ 2) ≤ 6 * 1 * (s.mass * 2 ^ (2 * s.order) * rexp (0.63 * Y ^ 2) * rexp (-0.15 * t ^ 2)) * 100
    linarith
  grw [mul_pow, ← mul_assoc |tilt|, ← mul_assoc |tilt|, small, ← pow_mul,
    pow_le_pow_right₀ (n := 2 * s.order) (by norm_num) (by omega), sub_eq_add_neg, ← neg_mul,
    mul_add, exp_add, exp_add, show fade 0 = 6⁻¹ by simp [fade], fade]
  --> ⊢ s.majorant Y t * (rexp (-0.15 * ‖(p, 0).1‖ ^ 2) / 6 * 6⁻¹) + s.mass * 2 ^ (2 * s.order) * (rexp (0.42 * Y ^ 2) * (rexp (-0.15 * t ^ 2) * rexp (-0.15 * ‖p‖ ^ 2))) ≤ s.majorant Y t * (rexp (-0.15 * ‖(p, 0).1‖ ^ 2) / 6)
  linear_combination exp (-0.15 * ‖p‖ ^ 2) * (le / 600 + (5 / 36 - 1 / 600) * (fades Y hY).nonneg t)

/-- The series that approximates the self-energy grows no faster in a strip than a product does. -/
theorem inStrip_series (hY : 0 < Y)
    (hα : ∑ n ∈ range (2 * s.order + 1), |α n| ≤ s.bound * s.mass ^ 2) :
    InStrip Y (s.bound * kernelBound s.order s.mass Y · ^ 2)
      fun t => series (2 * s.order) α (2 * ‖t • polarAxis‖ ^ 2) := by
  obtain ⟨mass, bound, -⟩ := valid
  --> mass : 0 < s.mass;  bound : 1 ≤ s.bound;  spacing_pos✝ : 0 < s.spacing;  count_pos✝ : 0 < s.count
  have strip := inStrip_radials hY (2 * s.order * 2) 0 α √2
  --> strip : InStrip Y (fun t => (∑ n ∈ radialIndices (2 * s.order * 2) 0, |α n|) * (2 ^ (2 * s.order * 2) * rexp (0.42 * (√2 * Y) ^ 2) * rexp (-0.15 * (√2 * t) ^ 2))) fun t => ∑ n ∈ radialIndices (2 * s.order * 2) 0, α n * radial n 0 (√2 * t)
  rw [show radialIndices (2 * s.order * 2) 0 = range (2 * s.order + 1) by grind] at strip
  --> strip : InStrip Y (fun t => (∑ n ∈ range (2 * s.order + 1), |α n|) * …) fun t => ∑ n ∈ range (2 * s.order + 1), α n * radial n 0 (√2 * t)
  refine (strip.congr (by simp [series, radial, norm_smul, mul_pow])).mono fun t => ?_
  --> t : ℝ
  --> ⊢ (∑ n ∈ range (2 * s.order + 1), |α n|) * (2 ^ (2 * s.order * 2) * rexp (0.42 * (√2 * Y) ^ 2) * rexp (-0.15 * (√2 * t) ^ 2)) ≤ s.bound * kernelBound s.order s.mass Y t ^ 2
  grw [hα, kernelBound, pow_mul]
  --> ⊢ s.bound * s.mass ^ 2 * ((2 ^ (2 * s.order)) ^ 2 * rexp (0.42 * (√2 * Y) ^ 2) * rexp (-0.15 * (√2 * t) ^ 2)) ≤ s.bound * (s.mass * 2 ^ (2 * s.order) * rexp (0.63 * Y ^ 2) * rexp (-0.15 * t ^ 2)) ^ 2
  simp only [mul_pow, ← exp_nat_mul, sq_sqrt zero_le_two, Nat.cast_ofNat, ← mul_assoc]
  --> ⊢ s.bound * s.mass ^ 2 * (2 ^ (2 * s.order)) ^ 2 * rexp (0.42 * 2 * Y ^ 2) * rexp (-0.15 * 2 * t ^ 2) ≤ s.bound * s.mass ^ 2 * (2 ^ (2 * s.order)) ^ 2 * rexp (2 * 0.63 * Y ^ 2) * rexp (2 * -0.15 * t ^ 2)
  gcongr _ * exp ?_ * exp ?_ <;> linarith [sq_nonneg Y]

variable (hf : HasMass s.order s.mass f) (hg : HasMass s.order s.mass g) (hw : Measurable w)
  (bound : ∀ r, |w r| ≤ s.bound)
include hf hg hw bound

/-- A tail lies below the majorant in every strip. -/
theorem fades_tailOf (hl : HasMass s.order s.mass l) {r : ℝ} (hr : |r| ≤ 3) (Y : ℝ) (hY : 0 < Y) :
    Fades Y (s.majorant Y) (blend r (tailOf w f g l)) := by
  have products := (hf.fades_between hY hf hw bound 1).add (hg.fades_squared hY)
  --> products : Fades Y (fun t => s.bound * kernelBound s.order s.mass Y t ^ 2 + kernelBound s.order s.mass Y t ^ 2) fun x => between w 1 f f x + squared g x
  simp only [tailOf, two_mul]
  --> ⊢ Fades Y (s.majorant Y) (blend r (evenPart (mixed fun x => sandwich w 1 f x + squared g x + (l x + l x))))
  refine ((products.add ((hl.fades hY).add (hl.fades hY))).mixed.evenPart.blend hr).mono fun t => ?_
  --> t : ℝ
  --> ⊢ 3 * (s.bound * kernelBound s.order s.mass Y t ^ 2 + kernelBound s.order s.mass Y t ^ 2 + (kernelBound s.order s.mass Y t + kernelBound s.order s.mass Y t)) ≤ s.majorant Y t
  have pos := (hf.fades hY).nonneg t
  --> pos : 0 ≤ kernelBound s.order s.mass Y t
  rw [majorant]
  --> ⊢ … ≤ 6 * s.bound * kernelBound s.order s.mass Y t * (100 + kernelBound s.order s.mass Y t)
  nlinarith only [pos, valid.one_le_bound, mul_nonneg pos pos]

/-- **The norms of a tail, from those at the nodes.** -/
theorem isTail (hl : HasMass s.order s.mass l) {r : ℝ} (hr : |r| ≤ 3) {claim : ℕ → ℕ → ℝ}
    (small : |tilt| * (∑ n ∈ range (s.order / 2 + 1), |α n|) ^ 2 ≤ s.mass)
    (nodes : ∀ j < s.count, HasSlice (tailOf w f g l) r (series (s.order / 2) α) tilt
      (midNode s.spacing j • polarAxis) (claim · j)) :
    IsTail (tailOf w f g l) r (series (s.order / 2) α) tilt (s.peak (claim 0))
      fun kind => s.total (claim kind) :=
  have scalar := isScalar_tailOf ⟨hw, _, bound⟩ hf.isScalar hg.isScalar hl.isScalar
  have fades {r} := valid.fades_tailOf (r := r) hf hg hw bound hl
  have own := scalar.blend √r
  have tame : s.IsTame fun Q => ∫ k, blend √r (tailOf w f g l) (Q, k) ^ 2 :=
    ⟨own.isRadial_slice, fun _ => by positivity, fun Y hY =>
      (fades ((abs_of_nonneg (sqrt_nonneg r)).trans_le (sqrt_le_iff.2 (by grind))) Y hY).integral_sq
        own.decays⟩
  have crossed (sign lt q) := valid.l2NormLE_crossed (scalar.blend ((-1) ^ sign * r))
    (fades (by simpa)) q (nodes · · |>.crossed sign lt _ (norm_nonneg q))
  { toIsScalar := scalar
    own Q := ⟨own.decays.slice Q, tame.le_peak valid (nodes · · |>.own) Q⟩
    total := ⟨own.decays,
      (congrArg _ (integral_prod _ own.decays.sq.hasIntegral.integrable)).trans_le
        (tame.le_total valid (nodes · · |>.own))⟩
    last := by simpa using crossed 0
    middle := by simpa using crossed 1
    forward := valid.l2NormLE_tilted (scalar.blend r) (fades hr) small (nodes · · |>.forward) }

/-! ### The self-energy -/

/-- The squared distance of the self-energy from a series is tame, so the nodes bound its
integral. -/
theorem isTame_selfEnergyOf_sub (hν : ν = 1 ∨ ν = 2) (he : Measurable e) (radial : IsRadial e)
    (amplitude : ∀ x, |e x| ≤ s.bound)
    (hα : ∑ n ∈ range (2 * s.order + 1), |α n| ≤ s.bound * s.mass ^ 2) :
    s.IsTame fun Q => (selfEnergyOf ν w e f g Q - series (2 * s.order) α (2 * ‖Q‖ ^ 2)) ^ 2 := by
  have product := hf.isScalar.sandwich ⟨hw, _, bound⟩ 2⁻¹
  --> product : IsScalar (sandwich w 2⁻¹ f)
  refine ⟨fun R Q => ?_, fun _ => sq_nonneg _, fun Y hY => .sq ?_⟩
  --> R : Space ≃ₗᵢ[ℝ] Space;  Q : Space
  --> ⊢ (selfEnergyOf ν w e f g (R Q) - series (2 * s.order) α (2 * ‖R Q‖ ^ 2)) ^ 2 = …
  · simp only [selfEnergyOf, collisions, hg.isScalar.isRadial_commutator radial R,
      product.isRadial_traceOf _ R, hg.isScalar.squared.isRadial_traceOf _ R, R.norm_map]
  --> Y : ℝ;  hY : Y > 0
  --> ⊢ InStrip Y (s.majorant Y) fun t => selfEnergyOf ν w e f g (t • polarAxis) - series (2 * s.order) α (2 * ‖t • polarAxis‖ ^ 2)
  have plasmon := (hg.inStrip_commutator hY he amplitude).const_mul (c := 2 / √ν) (M := 2)
    (abs_le_of_sq_le_sq (by obtain rfl | rfl := hν <;> norm_num) zero_le_two)
  --> plasmon : InStrip Y (fun x => 2 * (256 * s.bound * kernelBound s.order s.mass Y x)) fun x => 2 / √ν * commutator e g (x • polarAxis)
  have trace (σ : ℝ) (sign : |σ| = 1 := by simp) :=
    (hf.fades_between hY hf hw bound 2⁻¹).trace product.decays.measurable sign
  --> trace : ∀ (σ : ℝ), autoParam (|σ| = 1) isTame_selfEnergyOf_sub._auto_1_3 → InStrip Y (fun x => s.bound * kernelBound s.order s.mass Y x ^ 2) fun t => traceOf (between w 2⁻¹ f f) σ (t • polarAxis)
  have collisions := ((trace 1).const_mul (show |ν| ≤ 2 by grind)).sub (trace (-1))
  --> collisions : InStrip Y (fun x => 2 * (s.bound * kernelBound s.order s.mass Y x ^ 2) + s.bound * kernelBound s.order s.mass Y x ^ 2) fun x => ν * traceOf (between w 2⁻¹ f f) 1 (x • polarAxis) - traceOf (between w 2⁻¹ f f) (-1) (x • polarAxis)
  have hop := ((hg.fades_squared hY).trace hg.isScalar.squared.decays.measurable abs_one).const_mul
    (c := ν⁻¹) (le_trans (by obtain rfl | rfl := hν <;> norm_num) valid.one_le_bound)
  --> hop : InStrip Y (fun x => s.bound * kernelBound s.order s.mass Y x ^ 2) fun x => ν⁻¹ * traceOf (squared g) 1 (x • polarAxis)
  have all := (plasmon.sub (collisions.add hop)).const_mul (c := (√2 / √3) ^ 3) (M := 1)
    (abs_le_of_sq_le_sq (by norm_num [pow_right_comm _ 3 2, div_pow]) zero_le_one)
  refine (all.sub (valid.inStrip_series hY hα)).mono fun t => ?_
  --> t : ℝ
  --> ⊢ 1 * (2 * (256 * s.bound * kernelBound s.order s.mass Y t) + (2 * (s.bound * kernelBound s.order s.mass Y t ^ 2) + s.bound * kernelBound s.order s.mass Y t ^ 2 + s.bound * kernelBound s.order s.mass Y t ^ 2)) + s.bound * kernelBound s.order s.mass Y t ^ 2 ≤ s.majorant Y t
  rw [majorant]
  --> ⊢ … ≤ 6 * s.bound * kernelBound s.order s.mass Y t * (100 + kernelBound s.order s.mass Y t)
  linarith [plasmon.nonneg t, (trace 1).nonneg t]

end IsValid

end Sampling

end Jellium.Parquet

end

end Jellium.Lower.Parquet.Growth

/-!
----------------------------------------------------------------------------------------------------
# Chapter 29. Using up the potential

The interaction that the flow leaves pays for squares.

* `Potential.Pairs`: Pair functions that a repulsion dominates
* `Potential.Main`: The Coulomb potential, replaced by two squares
-/

section Jellium.Lower.Potential.Pairs

/-!
# Pair functions that a repulsion dominates

By Bessel's inequality, a repulsion `u` is at least `∑ |A⟩ ⟨A|` if the matrix of `1 / u` between the
pair functions `A` is at most `1`. We take oscillator orbitals of the relative momentum, and bound
`1 / u` by a sum of Gaussians. A Gaussian only dilates the oscillator, so its matrix is explicit
(`hasIntegral_weightMatrix`).

## Main statements

* `isPairSquare_of_overlaps`: which kernels of finite rank lie below a repulsion.
* `hasIntegral_weightMatrix_sum`: the matrix of a sum of Gaussians between two orbitals.
-/

open Finset MeasureTheory Real
open scoped RealInnerProductSpace Shortcuts

noncomputable section

namespace Jellium.Potential

open Oscillator

/-- The quadratic form of the matrix `N`, on the indices in `s`. -/
abbrev formOn {ι : Type} (s : Finset ι) (N : ι → ι → ℝ) (c : ι → ℝ) : ℝ :=
  ∑ i ∈ s, ∑ j ∈ s, c i * N i j * c j

/-- **A pair square of finite rank.** Let `ρ` have the matrix `M` between the functions `φ` of the
relative momentum. Then the kernel `2 ∑ |φ t⟩ ⟨Y t| - ∑ N i j |Z j⟩ ⟨Z i|` lies below the repulsion
`1 / ρ`, if its second sum is at least `∑ M a b |Y a⟩ ⟨Y b|` at each total momentum. -/
theorem isPairSquare_of_overlaps {ι κ : Type} {s : Finset ι} {S : Finset κ} {N M ρ} {w : TwoBody}
    {φ : κ → Space → ℝ} {Y : κ → Space × Space → ℝ} {Z : ι → Space × Space → ℝ}
    (decays : ∀ t ∈ S, Decays (φ t) ∧ Decays (Y t)) (hZ : ∀ i, Decays (Z i))
    (cφ : ∀ t, Continuous (φ t)) (cY : ∀ t, Continuous (Y t)) (cZ : ∀ i, Continuous (Z i))
    (overlaps : ∀ a ∈ S, ∀ b ∈ S,
      HasIntegral (fun r => ρ r * ⟪hat (φ a ·) r, hat (φ b ·) r⟫) ((2 * π) ^ 3 * M a b))
    (eq : ∀ a b c d, a + b = c + d →
      w a b c d = 2 * ∑ t ∈ S, φ t ((2⁻¹ : ℝ) • (a - b)) * Y t (c, d) -
        ∑ i ∈ s, ∑ j ∈ s, N i j * (Z j (a, b) * Z i (c, d)))
    (le : ∀ P (f : Space → ℝ), formOn S M (fun t => ∫ p, f p * Y t (P + p, P - p)) ≤
      formOn s N fun i => ∫ p, f p * Z i (P + p, P - p)) : IsPairSquare ρ w := by
  have shell (k : Triple) := eq _ k.1 k.2.1 k.2.2 (sub_add_cancel ..)
  --> shell : ∀ (k : Triple), w (k.2.1 + k.2.2 - k.1) k.1 k.2.1 k.2.2 = 2 * ∑ t ∈ S, φ t (2⁻¹ • (k.2.1 + k.2.2 - k.1 - k.1)) * Y t (k.2.1, k.2.2) - ∑ i ∈ s, ∑ j ∈ s, N i j * (Z j (k.2.1 + k.2.2 - k.1, k.1) * Z i (k.2.1, k.2.2))
  refine ⟨.congr (.sub (.const_mul (.sum _ fun t ht => (decays t ht).elim Decays.relative) 2)
      (.sum _ fun i _ => .sum _ fun j _ => ((hZ j).pairs (hZ i)).const_mul _)) shell,
    (continuous_congr shell).2 (by fun_prop), fun P f hf => ?_⟩
  --> P : Space;  f : Space → ℝ;  hf : Integrable f volume
  --> ⊢ ∃ φ c, Decays φ ∧ pairForm w P f ≤ (2 * ∫ (p : Space), f p * φ p) - c ∧ HasIntegral (fun r => ρ r * ‖hat (fun x => ↑(φ x)) r‖ ^ 2) ((2 * π) ^ 3 * c)
  have one (t ht) := HasIntegral.of_integrable ((decays t ht).1.isMultiplier.integrable hf)
  --> one : ∀ t ∈ S, HasIntegral (fun x => f x * φ t x) (∫ (x : Space), f x * φ t x)
  have two {Z : _ × _ → ℝ} (h : Decays Z) :=
    HasIntegral.of_integrable ((h.isMultiplier.comp fun p => (P + p, P - p)).integrable hf)
  -- For a pair in the state `f`, combine the `φ` with the overlaps `y` of `f` with their partners.
  --> two : ∀ {Z : Space × Space → ℝ}, Decays Z → HasIntegral (fun x => f x * Z (P + x, P - x)) (∫ (x : Space), f x * Z (P + x, P - x))
  let y (t) := ∫ p, f p * Y t (P + p, P - p)
  refine ⟨fun p => ∑ t ∈ S, y t * φ t p, formOn S M y, .sum _ (decays · · |>.1.const_mul _),
    le_of_eq_of_le (HasIntegral.congr
        (.sub (.const_mul (.sum fun t ht => (one t ht).prod (two (decays t ht).2)) 2)
          (.sum (s := s) fun i _ => .sum (s := s) fun j _ =>
            ((two (hZ j)).prod (two (hZ i))).const_mul (N i j))) (fun z => ?_) ?_).eq
      (sub_le_sub_left (le P f) _), ?_⟩
  --> z : Space × Space
  --> ⊢ f z.1 * f z.2 * w (P + z.1) (P - z.1) (P + z.2) (P - z.2) = 2 * ∑ i ∈ S, f z.1 * φ i z.1 * (f z.2 * Y i (P + z.2, P - z.2)) - ∑ i ∈ s, ∑ i_1 ∈ s, N i i_1 * (f z.1 * Z i_1 (P + z.1, P - z.1) * (f z.2 * Z i (P + z.2, P - z.2)))
  · rw [eq _ _ _ _ (by abel), show (2⁻¹ : ℝ) • (P + z.1 - (P - z.1)) = z.1 by module]
    --> ⊢ f z.1 * f z.2 * (2 * ∑ t ∈ S, φ t z.1 * Y t (P + z.2, P - z.2) - ∑ i ∈ s, ∑ j ∈ s, N i j * (Z j (P + z.1, P - z.1) * Z i (P + z.2, P - z.2))) = …
    simp only [mul_sub, mul_sum, mul_assoc, mul_left_comm]
  --> ⊢ ((2 * ∫ (p : Space), f p * (fun p => ∑ t ∈ S, y t * φ t p) p) - formOn s N fun i => ∫ (p : Space), f p * Z i (P + p, P - p)) = (2 * ∑ i ∈ S, (∫ (x : Space), f x * φ i x) * ∫ (x : Space), f x * Y i (P + x, P - x)) - ∑ i ∈ s, ∑ i_1 ∈ s, N i i_1 * ((∫ (x : Space), f x * Z i_1 (P + x, P - x)) * ∫ (x : Space), f x * Z i (P + x, P - x))
  · simp only [mul_sum S _ (f _), mul_left_comm (f _),
      (HasIntegral.sum fun t ht => (one t ht).const_mul (y t)).eq]
    --> ⊢ ((2 * ∑ i ∈ S, y i * ∫ (x : Space), f x * φ i x) - …) = …
    simp only [formOn, y, mul_assoc, mul_comm]
  -- The squared norm of this combination, with the weight `ρ`, is the form `M` of those overlaps.
  --> ⊢ HasIntegral (fun r => ρ r * ‖hat (fun x => ↑((fun p => ∑ t ∈ S, y t * φ t p) x)) r‖ ^ 2) ((2 * π) ^ 3 * formOn S M y)
  have linear (r) : hat (fun p => (∑ t ∈ S, y t * φ t p : ℝ)) r = ∑ t ∈ S, y t • hat (φ t ·) r := by
    push_cast [hat, mul_sum, mul_left_comm (fourierWave _ _), Complex.real_smul,
      ← integral_const_mul]
    --> ⊢ ∫ (x : Space), ∑ x_1 ∈ S, ↑(y x_1) * (fourierWave r x * ↑(φ x_1 x)) = ∑ t ∈ S, ∫ (a : Space), ↑(y t) * (fourierWave r a * ↑(φ t a))
    exact integral_finsetSum _ fun t ht =>
      (integrable_fourierWave_mul (decays t ht).1.integrable.ofReal).const_mul _
  refine (HasIntegral.sum fun a ha =>
    .sum fun b hb => (overlaps a ha b hb).const_mul (y a * y b)).congr (fun r => ?_) ?_
  --> r : Space
  --> ⊢ … = ∑ i ∈ S, ∑ i_1 ∈ S, y i * y i_1 * (ρ r * ⟪hat (fun x => ↑(φ i x)) r, hat (fun x => ↑(φ i_1 x)) r⟫)
  on_goal 1 => rw [linear, ← real_inner_self_eq_norm_sq, sum_inner]
  --> ⊢ ρ r * ∑ i ∈ S, ⟪y i • hat (fun x => ↑(φ i x)) r, ∑ t ∈ S, y t • hat (fun x => ↑(φ t x)) r⟫ = …
  all_goals simp only [formOn, inner_sum, real_inner_smul_left, real_inner_smul_right, mul_sum]
  --> ⊢ ∑ x ∈ S, ∑ i ∈ S, ρ r * (y i * (y x * ⟪hat (fun x_1 => ↑(φ x x_1)) r, hat (fun x => ↑(φ i x)) r⟫)) = …
  all_goals exact sum_congr rfl fun _ _ => sum_congr rfl fun _ _ => by ring

/-! ### The matrix of a Gaussian -/

variable {l l' : ℕ} {m m' : ℤ} {γ : ℝ}

/-- The Fourier transform of an orbital of the relative momentum, up to a factor. -/
def relative (n l : ℕ) (m : ℤ) (r : Space) : ℝ := (-1) ^ n * orbital n l m (-√2 • r)

/-- As a function of the distance between the electrons, an orbital of their relative momentum is
again an orbital. -/
theorem hat_orbital (n l : ℕ) (m : ℤ) (r : Space) :
    hat (fun p => orbital n l m (√2 • p)) r = .I ^ l * (√(2 * π) ^ 3 * relative n l m r : ℝ) := by
  have h := Measure.integral_comp_smul_of_nonneg volume
    (fun x => orbital n l m x * Complex.exp (.I * ⟪-(√2)⁻¹ • r, x⟫)) √2 (hR := by positivity)
  --> h : ∫ (x : Space), ↑(orbital n l m (√2 • x)) * Complex.exp (Complex.I * ↑⟪-(√2)⁻¹ • r, √2 • x⟫) = (√2 ^ Module.finrank ℝ Space)⁻¹ • ∫ (x : Space), ↑(orbital n l m x) * Complex.exp (Complex.I * ↑⟪-(√2)⁻¹ • r, x⟫)
  rw [integral_orbital_mul_cexp, smul_smul, mul_neg, ← div_eq_mul_inv, div_sqrt,
    show 4 * π = 2 * (2 * π) by ring, sqrt_mul zero_le_two] at h
  --> h : … = (√2 ^ Module.finrank ℝ Space)⁻¹ • (Complex.I ^ l * ↑((-1) ^ n * (√2 * √(2 * π)) ^ 3 * orbital n l m (-√2 • r)))
  refine .trans (integral_congr_ae (.of_forall fun p => ?_)) (h.trans ?_)
  --> p : Space
  --> ⊢ (fun x => fourierWave r x * … x) p = ↑(orbital n l m (√2 • p)) * Complex.exp (Complex.I * ↑⟪-(√2)⁻¹ • r, √2 • p⟫)
  · simp [fourierWave, real_inner_smul_left, inner_smul_right, mul_comm]
  --> ⊢ (√2 ^ Module.finrank ℝ Space)⁻¹ • (Complex.I ^ l * ↑((-1) ^ n * (√2 * √(2 * π)) ^ 3 * orbital n l m (-√2 • r))) = …
  · simp [relative, field]

/-- The coefficients of an orbital in a dilated basis, apart from powers of the dilation. -/
def dilation (l n k : ℕ) : ℝ := monicLaguerreCoeff l 1 n k * √(radialNorm k l) / √(radialNorm n l)

/-- Multiplying a radial profile by a Gaussian gives profiles of a dilated oscillator, with no more
nodes. This is the multiplication theorem of Laguerre's polynomials. -/
theorem exp_mul_profile (hγ : 0 < 1 + γ) (n l : ℕ) (s : ℝ) :
    exp (-γ * s / 4) * ((-1) ^ n * profile n l s) =
      ∑ k ∈ range (n + 1),
        dilation l n k * γ ^ (n - k) / (1 + γ) ^ n * ((-1) ^ k * profile k l ((1 + γ) * s)) := by
  have hheat := monicLaguerre_mul l n (-1) s (1 + γ)
  --> hheat : monicLaguerre l ((1 + γ) * -1) n ((1 + γ) * s) = (1 + γ) ^ n * monicLaguerre l (-1) n s
  rw [mul_neg_one, neg_add, monicLaguerre_add, ← inv_mul_eq_iff_eq_mul₀ (by positivity)] at hheat
  --> hheat : ((1 + γ) ^ n)⁻¹ * ∑ k ∈ range (n + 1), monicLaguerreCoeff l (-γ) n k * monicLaguerre l (-1) k ((1 + γ) * s) = monicLaguerre l (-1) n s
  have hgauss : gauss ((1 + γ) * s) = exp (-γ * s / 4) * gauss s := by
    rw [gauss, gauss, ← mul_div_assoc (exp _), ← exp_add]
    --> ⊢ rexp (-((1 + γ) * s) / 4) / √(√(2 * π) ^ 3) = rexp (-γ * s / 4 + -s / 4) / √(√(2 * π) ^ 3)
    ring_nf
  simp only [profile_eq, hgauss, ← hheat, mul_sum, sum_mul, sum_div]
  --> ⊢ ∑ i ∈ range (n + 1), rexp (-γ * s / 4) * ((-1) ^ n * (((1 + γ) ^ n)⁻¹ * (monicLaguerreCoeff l (-γ) n i * monicLaguerre l (-1) i ((1 + γ) * s)) / √(radialNorm n l) * gauss s)) = ∑ x ∈ range (n + 1), dilation l n x * γ ^ (n - x) / (1 + γ) ^ n * ((-1) ^ x * (monicLaguerre l (-1) x ((1 + γ) * s) / √(radialNorm x l) * (rexp (-γ * s / 4) * gauss s)))
  refine sum_congr rfl fun k hk => ?_
  --> k : ℕ;  hk : k ∈ range (n + 1)
  --> ⊢ rexp (-γ * s / 4) * ((-1) ^ n * (((1 + γ) ^ n)⁻¹ * (monicLaguerreCoeff l (-γ) n k * monicLaguerre l (-1) k ((1 + γ) * s)) / √(radialNorm n l) * gauss s)) = dilation l n k * γ ^ (n - k) / (1 + γ) ^ n * ((-1) ^ k * (monicLaguerre l (-1) k ((1 + γ) * s) / √(radialNorm k l) * (rexp (-γ * s / 4) * gauss s)))
  have := radialNorm_pos k l
  --> this : 0 < radialNorm k l
  rw [← pow_sub_mul_pow (-1 : ℝ) (mem_range_succ_iff.1 hk), dilation, monicLaguerreCoeff,
    monicLaguerreCoeff, one_pow,
    show γ ^ (n - k) = (-1) ^ (n - k) * (-γ) ^ (n - k) by simp [← mul_pow]]
  --> ⊢ rexp (-γ * s / 4) * ((-1) ^ (n - k) * (-1) ^ k * (((1 + γ) ^ n)⁻¹ * (↑(n.choose k) * (-γ) ^ (n - k) * oddFactorial (l + n) / oddFactorial (l + k) * …) / √(radialNorm n l) * gauss s)) = ↑(n.choose k) * 1 * oddFactorial (l + n) / oddFactorial (l + k) * √(radialNorm k l) / √(radialNorm n l) * ((-1) ^ (n - k) * (-γ) ^ (n - k)) / (1 + γ) ^ n * …
  field_simp

theorem relative_smul (n l : ℕ) (m : ℤ) (c : ℝ) (r : Space) :
    relative n l m (c • r) =
      (-1) ^ n * profile n l (c ^ 2 * (2 * ‖r‖ ^ 2)) * c ^ l * harmonic l m (-√2 • r) := by
  rw [relative, smul_comm, orbital, harmonic_smul]
  --> ⊢ (-1) ^ n * (profile n l (‖c • -√2 • r‖ ^ 2) * (c ^ l * Oscillator.harmonic l m (-√2 • r))) = …
  simp [norm_smul, mul_pow, mul_assoc]

/-- A Gaussian times an orbital is a finite sum of dilated orbitals, since dilating a solid harmonic
only multiplies it by a number. -/
theorem exp_mul_relative (hγ : 0 < 1 + γ) (n l : ℕ) (m : ℤ) (r : Space) :
    exp (-γ * ‖r‖ ^ 2 / 2) * relative n l m r =
      ∑ k ∈ range (n + 1), dilation l n k * γ ^ (n - k) / (1 + γ) ^ n / √(1 + γ) ^ l *
        relative k l m (√(1 + γ) • r) := by
  have h := relative_smul n l m 1 r
  --> h : relative n l m (1 • r) = (-1) ^ n * profile n l (1 ^ 2 * (2 * ‖r‖ ^ 2)) * 1 ^ l * Oscillator.harmonic l m (-√2 • r)
  rw [one_smul, one_pow, one_pow, one_mul, mul_one] at h
  --> h : relative n l m r = (-1) ^ n * profile n l (2 * ‖r‖ ^ 2) * Oscillator.harmonic l m (-√2 • r)
  rw [h, ← mul_assoc, show -γ * ‖r‖ ^ 2 / 2 = -γ * (2 * ‖r‖ ^ 2) / 4 by ring, exp_mul_profile hγ,
    sum_mul]
  --> ⊢ ∑ i ∈ range (n + 1), dilation l n i * γ ^ (n - i) / (1 + γ) ^ n * ((-1) ^ i * profile i l ((1 + γ) * (2 * ‖r‖ ^ 2))) * Oscillator.harmonic l m (-√2 • r) = …
  refine sum_congr rfl fun k _ => ?_
  --> k : ℕ;  x✝ : k ∈ range (n + 1)
  --> ⊢ … * ((-1) ^ k * profile k l ((1 + γ) * (2 * ‖r‖ ^ 2))) * Oscillator.harmonic l m (-√2 • r) = dilation l n k * γ ^ (n - k) / (1 + γ) ^ n / √(1 + γ) ^ l * relative k l m (√(1 + γ) • r)
  rw [relative_smul, sq_sqrt hγ.le]
  --> ⊢ … = … * ((-1) ^ k * profile k l ((1 + γ) * (2 * ‖r‖ ^ 2)) * √(1 + γ) ^ l * Oscillator.harmonic l m (-√2 • r))
  field_simp

/-- The orbitals stay orthogonal when they are dilated. -/
theorem hasIntegral_relative (hm : m.natAbs ≤ l) {c : ℝ} (hc : 0 < c) (n n' : ℕ) :
    HasIntegral (fun r => relative n l m (c • r) * relative n' l' m' (c • r))
      (if l = l' ∧ m = m' ∧ n = n' then ((√2 * c) ^ 3)⁻¹ else 0) := by
  have h := ((decays_orbital n l m).mul (decays_orbital n' l' m')).hasIntegral
  --> h : HasIntegral (fun x => orbital n l m x * orbital n' l' m' x) (∫ (x : Space), orbital n l m x * orbital n' l' m' x)
  refine ((h.comp_smul (-√2 * c) (by simp [hc.ne'])).const_mul ((-1) ^ (n + n'))).congr
    (fun r => by simp only [relative, smul_smul]; ring) ?_
  --> ⊢ … = (-1) ^ (n + n') * ((∫ (x : Space), orbital n l m x * orbital n' l' m' x) / |-√2 * c| ^ 3)
  simp +contextual [integral_orbital_mul hm, abs_of_pos hc, abs_of_nonneg, ite_div]

/-- The matrix of a weight between two radial functions, in terms of the weight's moments `M`. -/
def weightMatrix (M : ℕ → ℕ → ℝ) (l n n' : ℕ) : ℝ :=
  ∑ k ∈ range (n + 1), dilation l n k * dilation l n' k * M (l + n + n') (n - k + (n' - k))

/-- The powers of the dilation by which the weight `exp (-γ r²)` enters `weightMatrix`. We call them
its moments. -/
def moment (γ : ℝ) (p q : ℕ) : ℝ := γ ^ q / (1 + γ) ^ p / √(2 * (1 + γ)) ^ 3

/-- The matrix of a Gaussian between two orbitals. Give half of it to each, and use the
orthonormality of the dilated orbitals. -/
theorem hasIntegral_weightMatrix (hm : m.natAbs ≤ l) (hγ : 0 < 1 + γ) (n n' : ℕ) :
    HasIntegral (fun r => exp (-γ * ‖r‖ ^ 2) * (relative n l m r * relative n' l' m' r))
      (if l = l' ∧ m = m' then weightMatrix (moment γ) l n n' else 0) := by
  have hsplit (r : Space) := (add_halves (-γ * ‖r‖ ^ 2)) ▸ exp_add _ _
  --> hsplit : ∀ (r : Space), rexp (-γ * ‖r‖ ^ 2) = rexp (-γ * ‖r‖ ^ 2 / 2) * rexp (-γ * ‖r‖ ^ 2 / 2)
  simp only [hsplit, mul_mul_mul_comm (exp _) (exp _), exp_mul_relative hγ, sum_mul_sum,
    mul_mul_mul_comm _ (relative ..)]
  --> ⊢ HasIntegral (fun r => ∑ x ∈ range (n + 1), ∑ x_1 ∈ range (n' + 1), dilation l n x * γ ^ (n - x) / (1 + γ) ^ n / √(1 + γ) ^ l * (dilation l' n' x_1 * γ ^ (n' - x_1) / (1 + γ) ^ n' / √(1 + γ) ^ l') * (relative x l m (√(1 + γ) • r) * relative x_1 l' m' (√(1 + γ) • r))) …
  refine (HasIntegral.sum fun k _ => .sum fun k' _ =>
    (hasIntegral_relative hm (sqrt_pos.2 hγ) k k').const_mul _).congr (fun _ => rfl) ?_
  --> ⊢ … = ∑ i ∈ range (n + 1), ∑ i_1 ∈ range (n' + 1), dilation l n i * γ ^ (n - i) / (1 + γ) ^ n / √(1 + γ) ^ l * (dilation l' n' i_1 * γ ^ (n' - i_1) / (1 + γ) ^ n' / √(1 + γ) ^ l') * if l = l' ∧ m = m' ∧ i = i_1 then ((√2 * √(1 + γ)) ^ 3)⁻¹ else 0
  split_ifs with h
  --> h : l = l' ∧ m = m'  ⊢ weightMatrix (moment γ) l n n' = …
  · obtain ⟨rfl, rfl⟩ := h
    --> ⊢ weightMatrix (moment γ) l n n' = ∑ i ∈ range (n + 1), ∑ i_1 ∈ range (n' + 1), … * (dilation l n' i_1 * γ ^ (n' - i_1) / (1 + γ) ^ n' / √(1 + γ) ^ l) * if l = l ∧ m = m ∧ i = i_1 then ((√2 * √(1 + γ)) ^ 3)⁻¹ else 0
    refine sum_congr rfl fun k _ => ?_
    --> k : ℕ;  x✝ : k ∈ range (n + 1)
    --> ⊢ dilation l n k * dilation l n' k * moment γ (l + n + n') (n - k + (n' - k)) = ∑ i ∈ range (n' + 1), dilation l n k * γ ^ (n - k) / (1 + γ) ^ n / √(1 + γ) ^ l * (dilation l n' i * γ ^ (n' - i) / (1 + γ) ^ n' / √(1 + γ) ^ l) * if l = l ∧ m = m ∧ k = i then ((√2 * √(1 + γ)) ^ 3)⁻¹ else 0
    rw [sum_eq_single k (by grind) fun hk => by
      --> hk : k ∉ range (n' + 1)
      --> ⊢ (… * (dilation l n' k * γ ^ (n' - k) / (1 + γ) ^ n' / √(1 + γ) ^ l) * if l = l ∧ m = m ∧ k = k then ((√2 * √(1 + γ)) ^ 3)⁻¹ else 0) = 0
      simp [dilation, monicLaguerreCoeff_eq_zero l 1 (show n' < k by grind)]]
    --> ⊢ … = … * (dilation l n' k * γ ^ (n' - k) / (1 + γ) ^ n' / √(1 + γ) ^ l) * if l = l ∧ m = m ∧ k = k then ((√2 * √(1 + γ)) ^ 3)⁻¹ else 0
    rw [ite_eq_left ⟨rfl, rfl, rfl⟩, moment, sqrt_mul zero_le_two, pow_add _ (l + n), pow_add _ l,
      show (1 + γ) ^ l = √(1 + γ) ^ l * √(1 + γ) ^ l by rw [← mul_pow, mul_self_sqrt hγ.le]]
    --> ⊢ dilation l n k * dilation l n' k * (γ ^ (n - k + (n' - k)) / (√(1 + γ) ^ l * √(1 + γ) ^ l * (1 + γ) ^ n * (1 + γ) ^ n') / (√2 * √(1 + γ)) ^ 3) = … * ((√2 * √(1 + γ)) ^ 3)⁻¹
    generalize 1 + γ = t
    --> t : ℝ
    --> ⊢ dilation l n k * dilation l n' k * (γ ^ (n - k + (n' - k)) / (√t ^ l * √t ^ l * t ^ n * t ^ n') / (√2 * √t) ^ 3) = dilation l n k * γ ^ (n - k) / t ^ n / √t ^ l * (dilation l n' k * γ ^ (n' - k) / t ^ n' / √t ^ l) * ((√2 * √t) ^ 3)⁻¹
    ring
  --> h : ¬(l = l' ∧ m = m')
  --> ⊢ 0 = ∑ i ∈ range (n + 1), ∑ i_1 ∈ range (n' + 1), dilation l n i * γ ^ (n - i) / (1 + γ) ^ n / √(1 + γ) ^ l * (dilation l' n' i_1 * γ ^ (n' - i_1) / (1 + γ) ^ n' / √(1 + γ) ^ l') * if l = l' ∧ m = m' ∧ i = i_1 then ((√2 * √(1 + γ)) ^ 3)⁻¹ else 0
  · simp [← and_assoc, h]

/-- The matrix of a sum of Gaussians between two orbitals. We only need to add up their moments. -/
theorem hasIntegral_weightMatrix_sum (hm : m.natAbs ≤ l) {J : ℕ}
    {γ : ℕ → ℝ} (hγ : ∀ j < J, 0 < 1 + γ j) (w : ℕ → ℝ) (n n' : ℕ) :
    HasIntegral (fun r =>
        (∑ j ∈ range J, w j * exp (-γ j * ‖r‖ ^ 2)) * (relative n l m r * relative n' l' m' r))
      (if l = l' ∧ m = m' then
        weightMatrix (fun p q => ∑ j ∈ range J, w j * moment (γ j) p q) l n n' else 0) := by
  simp only [sum_range, sum_mul, mul_assoc]
  --> ⊢ HasIntegral (fun r => ∑ x, w ↑x * (rexp (-γ ↑x * ‖r‖ ^ 2) * …)) (if l = l' ∧ m = m' then weightMatrix (fun p q => ∑ i, w ↑i * moment (γ ↑i) p q) l n n' else 0)
  refine (HasIntegral.total fun j : Fin J =>
    (hasIntegral_weightMatrix hm (hγ j j.2) n n').const_mul _).congr (fun _ => rfl) ?_
  --> ⊢ … = ∑ i, w ↑i * if l = l' ∧ m = m' then weightMatrix (moment (γ ↑i)) l n n' else 0
  split_ifs
  --> h✝ : l = l' ∧ m = m'  ⊢ … = ∑ x, w ↑x * weightMatrix (moment (γ ↑x)) l n n'
  · simpa only [weightMatrix, mul_sum, mul_left_comm (w _)] using sum_comm
  --> h✝ : ¬(l = l' ∧ m = m')  ⊢ 0 = ∑ x, w ↑x * 0
  · simp

end Jellium.Potential

end

end Jellium.Lower.Potential.Pairs

section Jellium.Lower.Potential.Main

/-!
# The Coulomb potential, replaced by two squares

The flow leaves a short-ranged interaction. We split it into a repulsion, which pays for the pair
square, and a mixture of plane waves, which pays for the plasmon square. What remains to be refuted
(`IsTooLow`) involves the potential only through a bound on its reciprocal.

This is the last file that mentions jellium itself. After `Checks.isLowerBound`, a method only has
to refute `IsTooLow` for every `Gas`. From here on, momenta and energies have the units of the
oscillator basis, which `Split.py` describes.

A method that tells the spins apart starts from `Checks.exists_isTooLow` instead.
-/

open Filter Finset MeasureTheory Real Numerics
open scoped Shortcuts Topology

noncomputable section

/-- `ν` states of spin are enough for `N` electrons, if `up` of them have spin up. -/
def Jellium.HasSpins (ν : ℝ) (N up : ℕ) : Prop := ν = 1 ∧ (up = 0 ∨ N ≤ up) ∨ ν = 2

namespace Jellium.Potential

open SumRule

variable {ν F : ℝ}

/-- The amplitude `e(q)` of the density in the plasmon square. -/
def amplitude (q : Space) : ℝ := ∑ j ∈ range lo_waves, lo_wave j * exp (-lo_wave_decay j * ‖q‖ ^ 2)

/-- Our upper bound on the reciprocal of the repulsion, in the units of the basis. -/
def reciprocal (r : Space) : ℝ :=
  ∑ j ∈ range lo_split_terms,
    lo_momentum * lo_unit * lo_split_m j * exp (-lo_split_gamma j * ‖r‖ ^ 2)

/-- As far as the two squares can tell, the energy per electron is below `lo_target`. -/
def IsTooLow (G : Gas ν F) : Prop :=
  ∃ E < F * lo_target, SquaresLE (fun f => ∫ k, G.n k * f k) G.Γ lo_kinetic reciprocal amplitude E

/-- The assertions of the numerics. -/
protected structure Checks : Prop where
  /-- The sum-rule flow is valid. -/
  flow : SumRule.Checks
  /-- The cells of `r ^ 2` cover the half-line. -/
  grid : IsGrid (lo_grid_order 2) (lo_grid 2) (lo_grid_last 2)
  /-- The units are positive, and the exponents are in range. -/
  ranges : 0 < cell_volume ∧ 0 < lo_momentum ∧ 0 < lo_unit ∧
    (∀ j < lo_waves, 0 < lo_wave_decay j ∧ 0 ≤ lo_split_wave_rate j) ∧
    ∀ j < lo_split_terms, 0 ≤ lo_split_rate j ∧ 0 < 1 + lo_split_gamma j
  /-- The plane waves have at least the weights `amplitude q ^ 2`. -/
  unused : ∀ c < lo_grid_cells 1, ∀ k < lo_model_length 1, 0 ≤ low (lo_split_unused c) k
  /-- `reciprocal` is positive, and its product with the repulsion is at least `1`. -/
  product : ∀ c < lo_grid_cells 2, ∀ k < lo_model_length 2,
    0 < low (lo_split_inverse c) k ∧ 1 ≤ low (lo_split_product c) k

theorem lo_split_dilation_eq : lo_split_dilation = dilation := by
  unfold dilation Oscillator.monicLaguerreCoeff
  --> ⊢ lo_split_dilation = fun l n k => ↑(n.choose k) * 1 ^ (n - k) * Oscillator.oddFactorial (l + n) / Oscillator.oddFactorial (l + k) * √(Oscillator.radialNorm k l) / √(Oscillator.radialNorm n l)
  simp only [one_pow, mul_one]
  --> ⊢ lo_split_dilation = fun l n k => ↑(n.choose k) * Oscillator.oddFactorial (l + n) / Oscillator.oddFactorial (l + k) * √(Oscillator.radialNorm k l) / √(Oscillator.radialNorm n l)
  rfl

/-- The Fourier transform of the part of the interaction that pays for the plasmon square, in atomic
units. -/
def waves : Space → ℝ := spectrumSum (weights lo_flow_a) (weights lo_split_v)

/-- The Fourier transform of the repulsion. It is what `waves` leaves of the interaction at the end
of the flow, rescaled to electrons of unit mass. -/
def rest (q : Space) : ℝ :=
  spectrumSum (terms lo_flow_b)
    (terms fun j => lo_flow_u lo_flow_sides j / lo_flow_kappa lo_flow_sides) q - waves q

namespace Checks

variable (h : Potential.Checks)
include h

theorem wave_decay_pos {j : ℕ} (hj : j < lo_waves) : 0 < lo_wave_decay j :=
  (h.ranges.2.2.2.1 j hj).1

theorem decays_amplitude : Decays amplitude :=
  .sum _ fun _ hj => (Decays.gaussian (h.wave_decay_pos (mem_range.1 hj))).const_mul _

/-- At every wave vector, the plasmon square uses no more of the potential than its share
`waves`. -/
theorem amplitude_sq_le (q : Space) :
    lo_unit / lo_momentum ^ 2 * amplitude (lo_momentum⁻¹ • q) ^ 2 ≤ waves q := by
  -- Divide both sides by the slowest Gaussian, and compare their Taylor models in the cell of `q`.
  obtain ⟨c, hc, θ, hθ, H⟩ := exists_cell (h.flow.grid 1 one_lt_two) (sq_nonneg ‖q‖)
  --> c : ℕ;  hc : c < lo_grid_last 1 + 1;  θ : ℝ;  hθ : θ ∈ Set.Icc 0 1
  --> H : InCell (lo_grid_order 1) (lo_grid 1) (lo_grid_last 1) c θ (‖q‖ ^ 2)
  have he : Encloses (lo_model_length 1) θ
      (amplitude (lo_momentum⁻¹ • q) / exp (-(4 * lo_flow_top)⁻¹ * ‖q‖ ^ 2 / 2))
      (lo_split_amplitude c) := by
    rw [amplitude, sum_div, sum_range]
    --> ⊢ Encloses (lo_model_length 1) θ (∑ i, lo_wave ↑i * rexp (-lo_wave_decay ↑i * ‖lo_momentum⁻¹ • q‖ ^ 2) / …) (lo_split_amplitude c)
    refine .sum fun j => (H.exp (h.ranges.2.2.2.1 j j.2).2).congr ?_
    --> j : Fin lo_waves
    --> ⊢ lo_wave ↑j * rexp (-lo_split_wave_rate ↑j * ‖q‖ ^ 2) = lo_wave ↑j * rexp (-lo_wave_decay ↑j * ‖lo_momentum⁻¹ • q‖ ^ 2) / …
    rw [mul_div_assoc, ← exp_sub, lo_split_wave_rate, norm_smul, mul_pow, norm_eq_abs, sq_abs]
    --> ⊢ lo_wave ↑j * rexp (-(lo_wave_decay ↑j / lo_momentum ^ 2 - 1 / (8 * lo_flow_top)) * ‖q‖ ^ 2) = lo_wave ↑j * rexp (-lo_wave_decay ↑j * (lo_momentum⁻¹ ^ 2 * ‖q‖ ^ 2) - -(4 * lo_flow_top)⁻¹ * ‖q‖ ^ 2 / 2)
    ring_nf
  have key := ((h.flow.encloses_spectrum H lo_split_v).add
    ((he.mul he hθ).const_mul (-lo_unit / lo_momentum ^ 2))).nonneg hθ (h.unused c hc)
  --> key : 0 ≤ spectrumSum (weights lo_flow_a) (weights lo_split_v) q / rexp (-(4 * lo_flow_top)⁻¹ * ‖q‖ ^ 2) + -lo_unit / lo_momentum ^ 2 * (amplitude (lo_momentum⁻¹ • q) / rexp (-(4 * lo_flow_top)⁻¹ * ‖q‖ ^ 2 / 2) * (amplitude (lo_momentum⁻¹ • q) / rexp (-(4 * lo_flow_top)⁻¹ * ‖q‖ ^ 2 / 2)))
  rw [div_mul_div_comm (amplitude _), ← exp_add, add_halves, ← mul_div_assoc, ← add_div,
    le_div_iff₀ (exp_pos _), ← waves] at key
  --> key : 0 * … ≤ waves q + -lo_unit / lo_momentum ^ 2 * (amplitude (lo_momentum⁻¹ • q) * amplitude (lo_momentum⁻¹ • q))
  linear_combination key

/-- The repulsion as a function of the distance. -/
theorem cosTransform_rest (r : Space) :
    cosTransform rest r = h.flow.potential lo_flow_sides r / lo_flow_kappa lo_flow_sides -
      gaussianSum h.flow.a_pos (weights lo_split_v) r :=
  (((hasIntegral_spectrumSum _ fun j => spectrum_cos (h.flow.b_pos j) r).sub
    (hasIntegral_spectrumSum _ fun i => spectrum_cos (h.flow.a_pos i) r)).congr
    (fun _ => sub_mul ..) <| by
      --> ⊢ (⋯.potential lo_flow_sides) r / lo_flow_kappa lo_flow_sides - (gaussianSum ⋯ (weights lo_split_v)) r = ((terms fun j => lo_flow_u lo_flow_sides j / lo_flow_kappa lo_flow_sides) ⬝ᵥ fun j => rexp (-terms lo_flow_b j * ‖r‖ ^ 2)) - weights lo_split_v ⬝ᵥ fun i => rexp (-weights lo_flow_a i * ‖r‖ ^ 2)
      simp [SumRule.Checks.potential, gaussianSum_apply, dotProduct, sum_div,
        div_mul_eq_mul_div]).eq

/-- What is left for the pair square is repulsive at all distances, and a sum of Gaussians lies
above its reciprocal. -/
theorem one_le_repulsion_mul (r : Space) :
    0 < cosTransform rest r ∧
    1 ≤ cosTransform rest r * ∑ j ∈ range lo_split_terms,
      lo_split_m j * exp (-(lo_split_rate j - lo_flow_a 0) * ‖r‖ ^ 2) := by
  obtain ⟨c, hc, θ, hθ, H⟩ := exists_cell h.grid (sq_nonneg ‖r‖)
  --> c : ℕ;  hc : c < lo_grid_last 2 + 1;  θ : ℝ;  hθ : θ ∈ Set.Icc 0 1
  --> H : InCell (lo_grid_order 2) (lo_grid 2) (lo_grid_last 2) c θ (‖r‖ ^ 2)
  obtain ⟨-, -, -, hα, ha, -⟩ := h.flow.ranges
  -- The models are those of the repulsion times `P`, and of the sum over `P`. So `P` cancels in
  -- their product.
  --> hα : lo_flow_a 0 ≤ lo_flow_screening ^ 2
  --> ha : ∀ i < lo_flow_weights, lo_flow_a 0 ≤ lo_flow_a i ∧ lo_flow_a i ≤ lo_flow_top
  let P := exp (lo_flow_a 0 * ‖r‖ ^ 2)
  have hP (y z) : z * exp (-(y - lo_flow_a 0) * ‖r‖ ^ 2) = z * exp (-y * ‖r‖ ^ 2) * P := by
    rw [mul_assoc, ← exp_add]
    --> ⊢ z * rexp (-(y - lo_flow_a 0) * ‖r‖ ^ 2) = z * rexp (-y * ‖r‖ ^ 2 + lo_flow_a 0 * ‖r‖ ^ 2)
    ring_nf
  have hu : Encloses _ θ _ (lo_split_repulsion c) :=
    .add (.sum fun j => H.exp (h.flow.decays_b j hα).1.le)
      (.sum fun i => H.exp (sub_nonneg.2 (ha i i.2).1))
  --> hu : Encloses (lo_grid_order 2 + 1) θ (∑ i, lo_flow_u lo_flow_sides ↑i / lo_flow_kappa lo_flow_sides * rexp (-(lo_flow_b ↑i - lo_flow_a 0) * ‖r‖ ^ 2) + ∑ i, -lo_split_v ↑i * rexp (-(lo_flow_a ↑i - lo_flow_a 0) * ‖r‖ ^ 2)) (lo_split_repulsion c)
  replace hu := hu.congr (z := cosTransform rest r * P) <| by
    --> ⊢ ∑ i, lo_flow_u lo_flow_sides ↑i / lo_flow_kappa lo_flow_sides * rexp (-(lo_flow_b ↑i - lo_flow_a 0) * ‖r‖ ^ 2) + ∑ i, -lo_split_v ↑i * rexp (-(lo_flow_a ↑i - lo_flow_a 0) * ‖r‖ ^ 2) = cosTransform rest r * P
    simp only [hP, ← sum_mul, ← add_mul]
    --> ⊢ (∑ i, … * rexp (-lo_flow_b ↑i * ‖r‖ ^ 2) + ∑ i, -lo_split_v ↑i * rexp (-lo_flow_a ↑i * ‖r‖ ^ 2)) * P = cosTransform rest r * P
    simp [h.cosTransform_rest, SumRule.Checks.potential, gaussianSum_apply, dotProduct, sum_div,
      div_mul_eq_mul_div, sub_eq_add_neg]
  --> hu : Encloses (lo_grid_order 2 + 1) θ (cosTransform rest r * P) (lo_split_repulsion c)
  have hm : Encloses _ θ _ (lo_split_inverse c) := .sum fun j => H.exp (h.ranges.2.2.2.2 j j.2).1
  --> hm : Encloses (lo_grid_order 2 + 1) θ (∑ i, lo_split_m ↑i * rexp (-lo_split_rate ↑i * ‖r‖ ^ 2)) (lo_split_inverse c)
  obtain ⟨k, hk, hle⟩ := (hu.mul hm hθ).exists_low_le hθ
  --> k : ℕ;  hk : k < lo_grid_order 2 + 1
  --> hle : low (fun k => ∑ i ∈ range (lo_grid_order 2 + 1 + 1), ∑ j ∈ range (lo_grid_order 2 + 1 + 1), if slot (lo_grid_order 2 + 1) i j = k then if k = 0 then |lo_split_repulsion c i * lo_split_inverse c j| else lo_split_repulsion c i * lo_split_inverse c j else 0) k ≤ cosTransform rest r * P * ∑ i, lo_split_m ↑i * rexp (-lo_split_rate ↑i * ‖r‖ ^ 2)
  replace hle := (h.product c hc k hk).2.trans hle
  --> hle : 1 ≤ cosTransform rest r * P * ∑ i, lo_split_m ↑i * rexp (-lo_split_rate ↑i * ‖r‖ ^ 2)
  simp only [hP, ← sum_mul, sum_range]
  --> ⊢ 0 < cosTransform rest r ∧ 1 ≤ cosTransform rest r * ((∑ i, lo_split_m ↑i * rexp (-lo_split_rate ↑i * ‖r‖ ^ 2)) * P)
  exact ⟨pos_of_mul_pos_left
    (pos_of_mul_pos_left (one_pos.trans_le hle) (hm.pos hθ (h.product c hc · · |>.1)).le)
    (exp_nonneg _), by linarith⟩

/-- The interaction at the end of the flow pays for both squares, in the units of the basis. -/
theorem isSplit :
    Sample.IsSplit lo_momentum (lo_momentum * lo_unit) reciprocal amplitude rest waves := by
  obtain ⟨-, hβ, hσ, -⟩ := h.ranges
  --> hβ : 0 < lo_momentum;  hσ : 0 < lo_unit
  have decays {n} {a : Fin n → ℝ} (pos : ∀ i, 0 < a i) {f} : Decays (spectrumSum a f) := by
    unfold spectrumSum dotProduct SumRule.spectrum
    --> ⊢ Decays fun q => ∑ i, f i * (fun i => rexp (-(4 * a i)⁻¹ * ‖q‖ ^ 2) / √(4 * π * a i) ^ 3) i
    simp only [div_eq_inv_mul]
    --> ⊢ Decays fun q => ∑ x, f x * ((√(4 * π * a x) ^ 3)⁻¹ * rexp (-(4 * a x)⁻¹ * ‖q‖ ^ 2))
    exact .sum _ fun i _ => .const_mul (.const_mul (.gaussian (by positivity [pos i])) _) _
  refine ⟨⟨hβ, mul_pos hβ hσ⟩, (decays h.flow.b_pos).sub (decays h.flow.a_pos),
    ⟨(decays h.flow.a_pos).integrable, ?_⟩,
    fun r => (h.one_le_repulsion_mul r).imp_right fun le => ?_,
    ⟨h.decays_amplitude.isMultiplier, by unfold amplitude; fun_prop, by simp [amplitude]⟩,
    fun q => ?_⟩
  --> ⊢ Integrable (cosTransform waves) volume
  · rw [waves, cosTransform_spectrumSum h.flow.a_pos]
    --> ⊢ Integrable (⇑(gaussianSum ⋯ (weights lo_split_v))) volume
    exact (hasIntegral_gaussianSum ..).integrable
  --> r : Space
  --> le : 1 ≤ cosTransform rest r * ∑ j ∈ range lo_split_terms, lo_split_m j * rexp (-(lo_split_rate j - lo_flow_a 0) * ‖r‖ ^ 2)
  --> ⊢ lo_momentum * lo_unit ≤ cosTransform rest r * reciprocal (lo_momentum • r)
  · refine (le_mul_of_one_le_right (by positivity) le).trans_eq ?_
    --> ⊢ lo_momentum * lo_unit * (cosTransform rest r * ∑ j ∈ range lo_split_terms, lo_split_m j * rexp (-(lo_split_rate j - lo_flow_a 0) * ‖r‖ ^ 2)) = …
    simp only [reciprocal, mul_sum, lo_split_gamma, norm_smul_of_nonneg hβ.le]
    --> ⊢ ∑ i ∈ range lo_split_terms, lo_momentum * lo_unit * (cosTransform rest r * (lo_split_m i * rexp (-(lo_split_rate i - lo_flow_a 0) * ‖r‖ ^ 2))) = ∑ i ∈ range lo_split_terms, cosTransform rest r * (lo_momentum * lo_unit * lo_split_m i * rexp (-((lo_split_rate i - lo_flow_a 0) / lo_momentum ^ 2) * (lo_momentum * ‖r‖) ^ 2))
    exact sum_congr rfl fun j _ => by field_simp
  --> q : Space  ⊢ amplitude q ^ 2 ≤ lo_momentum ^ 3 / (lo_momentum * lo_unit) * waves (lo_momentum • q)
  · grw [← h.amplitude_sq_le, inv_smul_smul₀ hβ.ne']
    --> ⊢ amplitude q ^ 2 ≤ lo_momentum ^ 3 / (lo_momentum * lo_unit) * (lo_unit / lo_momentum ^ 2 * amplitude q ^ 2)
    exact le_of_eq (by field)

variable {e : Fin 3 → Space} {up : ℕ → ℕ} (he : cellVolume e = cell_volume)
include he

/-- If the lower bound fails, then some mixture has a low energy. Here `species n i` is the species
of the electron `i` in the system of size `n`. If the fraction of a species converges, then the
mixture has its limit. -/
theorem exists_isTooLow {ι : Type} [Fintype ι] (low : ¬IsLowerBound e up lower_bound)
    (species : ℕ → ℕ → ι) (spins : ∀ n, Sample.AreSpecies (species n) (n ^ 3) (up n))
    (card : Fintype.card ι = ν) (few : ν = 1 ∨ ν = 2) :
    ∃ (M : Mixture ι) (G : Gas ν (lo_filled / ν)), M.HasAverage G ∧ IsTooLow G ∧
      ∀ σ x, Tendsto (fun n => Sample.fraction (species n) (n ^ 3) σ) atTop (𝓝 x) →
        M.density σ = lo_filled * x := by
  obtain ⟨volume, hβ, hσ, -⟩ := h.ranges
  --> volume : 0 < cell_volume;  hβ : 0 < lo_momentum;  hσ : 0 < lo_unit
  have hκ := h.flow.kappa_pos
  --> hκ : 0 < lo_flow_kappa lo_flow_sides
  have hν : 0 < ν := by grind
  have hF : 0 < lo_filled := by unfold lo_filled; /-> ⊢ 0 < (2 * π) ^ 3 / (lo_momentum ^ 3 * cell_volume) -/ positivity
  have eq : cosTransform waves = _ := cosTransform_spectrumSum h.flow.a_pos _
  --> eq : cosTransform waves = ⇑(gaussianSum ⋯ (weights lo_split_v))
  obtain ⟨b, hb, hb'⟩ := exists_between (show lower_bound < lower_bound + 1e-12 by norm_num)
  -- Some bulk has a low energy. The flow and the split turn it into such a mixture.
  --> b : ℝ;  hb : lower_bound < b;  hb' : b < lower_bound + 1e-12
  obtain ⟨B, low, n, growing, sizes⟩ := he ▸ exists_bulk_of_not_isLowerBound (he ▸ volume) low
  --> B : Bulk (1 / cell_volume);  low : B.EnergyLE lower_bound;  n : ℕ → ℕ;  growing : StrictMono n
  --> sizes : ∀ (m : ℕ), B.N m = n m ^ 3 ∧ B.up m = up (n m)
  obtain ⟨M, low, filled, parts⟩ :=
    h.isSplit.exists_mixture (species := species ∘ n) (F := lo_filled)
      (fun bounds => hb.not_ge <| (sub_add_cancel b _).ge.trans <| h.flow.le rfl low bounds) hκ
      (fun r => by rw [h.cosTransform_rest, eq]; field) (by simp [sizes, spins])
      (by rw [lo_filled]; field) (mul_div_cancel₀ _ hν.ne')
  --> M : Mixture ι
  --> low : SquaresLE (integral (∑ τ, ↑(M.μ τ))) (fun x => ∑ τ, ∑ τ', ↑(M.Γ τ τ') x) (lo_momentum ^ 2 / (lo_momentum * lo_unit)) reciprocal amplitude (ν * (lo_filled * ((2 * (b - lo_flow_gain) / lo_flow_kappa lo_flow_sides + ∫ (q : Space), waves q) - 1 / cell_volume * ∫ (r : Space), cosTransform waves r) / (lo_momentum * lo_unit) / ν))
  --> filled : ∑ τ, M.density τ = lo_filled
  --> parts : ∀ (τ : ι) (x : ℝ), Tendsto (fun m => Sample.fraction ((species ∘ n) m) (B.N m) τ) atTop (𝓝 x) → M.density τ = lo_filled * x
  have average := M.hasAverage_toGas (F := lo_filled / ν) card few (by rw [filled]; /-> ⊢ lo_filled = ν * (lo_filled / ν) -/ field)
  --> average : M.HasAverage (M.toGas card few ⋯)
  rw [sq, mul_div_mul_left _ _ hβ.ne'] at low
  --> low : SquaresLE (integral (∑ τ, ↑(M.μ τ))) (fun x => ∑ τ, ∑ τ', ↑(M.Γ τ τ') x) (lo_momentum / lo_unit) reciprocal amplitude …
  refine ⟨M, _, average, ⟨_, ?_, Sample.squaresLE_average average low⟩, fun σ x limit =>
    parts σ x (by simpa only [sizes] using! limit.comp growing.tendsto_atTop)⟩
  -- The constants add up to less than `lo_target`.
  --> ⊢ lo_filled * ((2 * (b - lo_flow_gain) / lo_flow_kappa lo_flow_sides + ∫ (q : Space), waves q) - 1 / cell_volume * ∫ (r : Space), cosTransform waves r) / (lo_momentum * lo_unit) / ν < lo_filled / ν * lo_target
  have total := integral_spectrumSum_mul_norm_pow h.flow.a_pos (weights lo_split_v) 0
  --> total : ∫ (q : Space), spectrumSum (weights lo_flow_a) (weights lo_split_v) q * ‖q‖ ^ (2 * 0) = ∑ i, weights lo_split_v i * ∏ k ∈ range 0, (4 * ↑k + 6) * weights lo_flow_a i
  simp only [mul_zero, pow_zero, prod_range_zero, mul_one] at total
  --> total : ∫ (q : Space), spectrumSum (weights lo_flow_a) (weights lo_split_v) q = ∑ x, weights lo_split_v x
  rw [div_mul_eq_mul_div lo_filled, lo_target, mul_div_assoc, eq, (hasIntegral_gaussianSum ..).eq,
    waves, total, sum_range, sum_range, one_div_mul_eq_div]
  --> ⊢ lo_filled * ((… + ∑ x, weights lo_split_v x - (∑ j, weights lo_split_v j * √(π / weights lo_flow_a j) ^ 3) / cell_volume) / (lo_momentum * lo_unit)) / ν < lo_filled * ((2 * (lower_bound + 1e-12 - lo_flow_gain) / lo_flow_kappa lo_flow_sides + ∑ i, lo_split_v ↑i - (∑ i, lo_split_v ↑i * √(π / lo_flow_a ↑i) ^ 3) / cell_volume) / (lo_momentum * lo_unit)) / ν
  gcongr

/-- **To prove the lower bound, it is enough to show that no gas has a low energy.** -/
theorem isLowerBound (spins : ∀ n, HasSpins ν (n ^ 3) (up n))
    (H : ∀ G : Gas ν (lo_filled / ν), ¬IsTooLow G) : IsLowerBound e up lower_bound := by
  by_contra low
  -- Either all the electrons form one species, or each spin does.
  --> low : ¬IsLowerBound e up lower_bound  ⊢ False
  obtain ⟨rfl, -⟩ | rfl := spins 0
  --> spins : ∀ (n : ℕ), HasSpins 1 (n ^ 3) (up n);  H : ∀ (G : Gas 1 (lo_filled / 1)), ¬IsTooLow G
  · obtain ⟨_, G, -, low, -⟩ := h.exists_isTooLow he low (fun _ _ => ())
      (fun n _ => by grind [spins n, HasSpins]) (by simp) (.inl rfl)
    --> w✝ : Mixture Unit;  G : Gas 1 (lo_filled / 1);  low : IsTooLow G
    exact H G low
  --> spins : ∀ (n : ℕ), HasSpins 2 (n ^ 3) (up n);  H : ∀ (G : Gas 2 (lo_filled / 2)), ¬IsTooLow G
  · obtain ⟨_, G, -, low, -⟩ := h.exists_isTooLow he low (fun n i => decide (i < up n))
      (by simp [Sample.AreSpecies]) (by simp) (.inr rfl)
    --> w✝ : Mixture Bool;  G : Gas 2 (lo_filled / 2);  low : IsTooLow G
    exact H G low

end Checks

end Jellium.Potential

end

end Jellium.Lower.Potential.Main

/-!
----------------------------------------------------------------------------------------------------
# Chapter 30. The lower bound from parquet squares

The numerics multiply those matrices in fixed point, and `Parquet.isLowerBound` adds up all the
terms.

* `Parquet.Repulsion`: The terms of the quadratic squares
* `Parquet.Values`: The checker's special functions
* `Parquet.FixedPoint`: Arithmetic in fixed point
* `Parquet.Winograd`: Long products in fixed point
* `Parquet.Slots`: The layout of the tables
* `Parquet.Rotation`: Mixing two vectors of a kernel
* `Parquet.Given`: The kernels in the data
* `Parquet.Gram`: The matrices of the weight
* `Parquet.Certificate`: The squares that the data describe
* `Parquet.Node`: The kernels at one node
* `Parquet.Sketches`: Long products with as few digits as they need
* `Parquet.Factors`: The products at one node
* `Parquet.Toll`: What the tails cost
* `Parquet.Diagonals`: The norms of a symmetric operator
* `Parquet.Claims`: The claims at one node
* `Parquet.Field`: The mean field
* `Parquet.Verdict`: The checker's long program
* `Cusp.Angles`: The mean of a Gaussian on a sphere
* `Cusp.Cells`: The reserve and the fast pair functions
* `Cusp.Rows`: The pair square with a cusp
* `Cusp.Spatial`: The slow pairs in position space
* `Cusp.Main`: The cusp
* `Parquet.Cells`: The band
* `Parquet.Main`: The lower bound from parquet squares
-/

section Jellium.Lower.Parquet.Repulsion

/-!
# The terms of the quadratic squares

Each orbital of the middle vector of a kernel gives one term of a quadratic square. In the pair
square, the term goes with a fixed wave function of the relative momentum, whose coefficients are
`lo_chi`. That has no more radial nodes than the orbital. So the linear term, `repulsionOf`, has the
same order as the kernel.
-/

open Finset Numerics Jellium.Oscillator
open scoped Shortcuts

noncomputable section

namespace Jellium.Parquet

variable {K : ℕ} {f : Triple → ℝ} {C : Coeffs}

/-- The coefficient in a kernel of an orbital of its middle vector. -/
def middle (K : ℕ) (C : Coeffs) (Q y : Space) (b : Subshell) (m : ℤ) : ℝ :=
  wave K (fun c m' => wave K (fun a m₀ => C a b c * threeJ a.2 c.2 b.2 m₀ m' m) Q) y

theorem eq_wave_middle (h : Expands K f C) (Q p y : Space) :
    f (Q, p, y) = wave K (middle K C Q y) p := h.swap₁₂.eq_wave Q y p

/-- If the first term of a kernel has only odd angular momenta in the transfer, then it is an odd
function of the transfer. -/
theorem odd_of_expands (h : Expands K f C) (zero : ∀ a c, Even a.2 → C a (0, 0) c = 0)
    (Q y : Space) : ∫ p, orbital 0 0 0 p * f (-Q, p, y) = -∫ p, orbital 0 0 0 p * f (Q, p, y) := by
  have row {f C} (h : Expands K f C) :
      ∫ p, orbital 0 0 0 p * f (Q, p, y) = middle K C Q y (0, 0) 0 := by
    simp only [eq_wave_middle h, mul_comm (orbital ..)]
    --> ⊢ ∫ (p : Space), wave K (middle K C Q y) p * orbital 0 0 0 p = middle K C Q y (0, 0) 0
    exact integral_wave_mul_orbital (a := (0, 0)) _ (by simp) (by simp)
  have sign (a c) : (-1) ^ a.2 * C a (0, 0) c = -C a (0, 0) c := by
    obtain even | odd := a.2.even_or_odd
    --> even : Even a.2
    exacts [by simp [zero a c even], by simp [odd.neg_one_pow]]
  simp [row h, row h.reflect, middle, sign, wave]

/-- At zero transfer, a kernel takes a radial function to a series of `s` orbitals. -/
theorem integral_radial_mul_eq (h : Expands K f C) {u : ℝ → ℝ} (hu : Decays fun p : Space => u ‖p‖)
    (y : Space) :
    ∫ p, u ‖p‖ * f (0, p, y) = ∑ n ∈ range (K + 1), (∑ n₁ ∈ range (K + 1), ∑ n₀ ∈ range (K + 1),
        radial n₀ 0 0 * (∫ p : Space, u ‖p‖ * profile n₁ 0 (‖p‖ ^ 2)) * C (n₀, 0) (n₁, 0) (n, 0)) *
      profile n 0 (‖y‖ ^ 2) := by
  have only {β : Subshell → ℤ → ℝ} (zero : ∀ n l m, β (n, l + 1) m = 0) :
      ∑ a ∈ subshells K, ∑ m ∈ helicities a.2, β a m = ∑ n ∈ range (K + 1), β (n, 0) 0 := by
    rw [sum_subshells, sum_range_succ']
    --> ⊢ ∑ k ∈ range K, ∑ n ∈ range (K + 1), ∑ m ∈ helicities (n, k + 1).2, β (n, k + 1) m + ∑ n ∈ range (K + 1), ∑ m ∈ helicities (n, 0).2, β (n, 0) m = ∑ n ∈ range (K + 1), β (n, 0) 0
    simp [zero]
  -- Only `s` orbitals are nonzero at the centre.
  have centre (α) : wave K α 0 = _ := only fun n l m => by
    --> α : Subshell → ℤ → ℝ;  n l : ℕ;  m : ℤ  ⊢ α (n, l + 1) m * orbital (n, l + 1).1 (n, l + 1).2 m 0 = 0
    rw [orbital, ← zero_smul ℝ polarAxis, harmonic_smul]
    --> ⊢ α (n, l + 1) m * (profile (n, l + 1).1 (n, l + 1).2 (‖0 • polarAxis‖ ^ 2) * (0 ^ (n, l + 1).2 * Oscillator.harmonic (n, l + 1).2 m polarAxis)) = 0
    simp
  -- Only they overlap with a radial function, and then the third vector has no angular momentum
  -- either.
  --> centre : ∀ (α : Subshell → ℤ → ℝ), wave K α 0 = ∑ n ∈ range (K + 1), α (n, 0) 0 * orbital (n, 0).1 (n, 0).2 0 0
  simp only [eq_wave_middle h, mul_comm _ (wave ..), integral_wave_mul _ hu, sum_mul]
  --> ⊢ ∑ a ∈ subshells K, ∑ m ∈ helicities a.2, middle K C 0 y a m * ∫ (x : Space), u ‖x‖ * orbital a.1 a.2 m x = ∑ x ∈ range (K + 1), ∑ x_1 ∈ range (K + 1), ∑ i ∈ range (K + 1), (radial i 0 0 * ∫ (p : Space), u ‖p‖ * profile x_1 0 (‖p‖ ^ 2)) * C (i, 0) (x_1, 0) (x, 0) * profile x 0 (‖y‖ ^ 2)
  rw [sum_comm (s := range _),
    only fun n l m => mul_eq_zero_of_right _ (by
      --> n l : ℕ;  m : ℤ  ⊢ ∫ (x : Space), u ‖x‖ * orbital (n, l + 1).1 (n, l + 1).2 m x = 0
      simpa [orbital, mul_assoc] using integral_harmonic_mul (l := 0) (m := 0) le_rfl (l + 1) m
        fun r => u r * profile n (l + 1) (r ^ 2))]
  --> ⊢ ∑ n ∈ range (K + 1), middle K C 0 y (n, 0) 0 * ∫ (x : Space), u ‖x‖ * orbital (n, 0).1 (n, 0).2 0 x = ∑ y_1 ∈ range (K + 1), ∑ x ∈ range (K + 1), ∑ i ∈ range (K + 1), (radial i 0 0 * ∫ (p : Space), u ‖p‖ * profile y_1 0 (‖p‖ ^ 2)) * C (i, 0) (y_1, 0) (x, 0) * profile x 0 (‖y‖ ^ 2)
  refine sum_congr rfl fun n₁ _ => ?_
  --> n₁ : ℕ;  x✝ : n₁ ∈ range (K + 1)
  --> ⊢ middle K C 0 y (n₁, 0) 0 * ∫ (x : Space), u ‖x‖ * orbital (n₁, 0).1 (n₁, 0).2 0 x = ∑ x ∈ range (K + 1), ∑ i ∈ range (K + 1), (radial i 0 0 * ∫ (p : Space), u ‖p‖ * profile n₁ 0 (‖p‖ ^ 2)) * C (i, 0) (n₁, 0) (x, 0) * profile x 0 (‖y‖ ^ 2)
  simp only [middle, centre, threeJ_zero]
  --> ⊢ wave K (fun c m' => ∑ x ∈ range (K + 1), (C (x, 0) (n₁, 0) c * if m'.natAbs ≤ c.2 ∧ c.2 = 0 ∧ m' = 0 then (√(2 * ↑c.2 + 1))⁻¹ else 0) * orbital x 0 0 0) y * ∫ (x : Space), u ‖x‖ * orbital n₁ 0 0 x = …
  rw [wave, only (by simp)]
  --> ⊢ (∑ n ∈ range (K + 1), (∑ x ∈ range (K + 1), (C (x, 0) (n₁, 0) (n, 0) * if Int.natAbs 0 ≤ (n, 0).2 ∧ (n, 0).2 = 0 ∧ 0 = 0 then (√(2 * ↑(n, 0).2 + 1))⁻¹ else 0) * orbital x 0 0 0) * orbital (n, 0).1 (n, 0).2 0 y) * … = …
  simp [sum_mul, orbital, radial]
  --> ⊢ ∑ x ∈ range (K + 1), ∑ i ∈ range (K + 1), C (i, 0) (n₁, 0) (x, 0) * profile i 0 0 * profile x 0 (‖y‖ ^ 2) * ∫ (x : Space), u ‖x‖ * profile n₁ 0 (‖x‖ ^ 2) = ∑ x ∈ range (K + 1), ∑ x_1 ∈ range (K + 1), (profile x_1 0 0 * ∫ (x : Space), u ‖x‖ * profile n₁ 0 (‖x‖ ^ 2)) * C (x_1, 0) (n₁, 0) (x, 0) * profile x 0 (‖y‖ ^ 2)
  congr! 2
  --> a✝¹ : x✝¹ ∈ range (K + 1);  a✝ : x✝ ∈ range (K + 1)
  --> ⊢ C (x✝, 0) (n₁, 0) (x✝¹, 0) * profile x✝ 0 0 * profile x✝¹ 0 (‖y‖ ^ 2) * … = (profile x✝ 0 0 * …) * C (x✝, 0) (n₁, 0) (x✝¹, 0) * profile x✝¹ 0 (‖y‖ ^ 2)
  ring

/-- The mean field of a shift `γ`, whose argument is the middle vector over `√2`. -/
theorem integral_shift_mul_eq (h : Expands K f C) (γ : ℝ → ℝ) (hγ : Decays fun p : Space => γ ‖p‖)
    (η : ℝ) (y : Space) :
    η * ∫ p, γ ‖p‖ * f (0, √2 • p, y) = ∑ n ∈ range (K + 1),
      (∑ n₁ ∈ range (K + 1), ∑ n₀ ∈ range (K + 1), radial n₀ 0 0 *
          (η * ∫ p : Space, γ ‖p‖ * profile n₁ 0 (‖√2 • p‖ ^ 2)) * C (n₀, 0) (n₁, 0) (n, 0)) *
        profile n 0 (‖y‖ ^ 2) := by
  let u (r : ℝ) := η / √2 ^ 3 * γ ((√2)⁻¹ * r)
  have decays : Decays fun p : Space => u ‖p‖ :=
    ((hγ.dilate (√2)⁻¹).const_mul (η / √2 ^ 3)).congr (by simp [u, norm_smul, abs_of_nonneg])
  have scale (f : Space → ℝ) : ∫ p, u ‖p‖ * f p = η * ∫ p, γ ‖p‖ * f (√2 • p) := by
    rw [integral_affine (fun p => u ‖p‖ * f p) (c := √2) (by simp) 0]
    --> ⊢ √2 ^ 3 * ∫ (x : Space), u ‖√2 • x - 0‖ * f (√2 • x - 0) = η * ∫ (p : Space), γ ‖p‖ * f (√2 • p)
    simp [u, norm_smul, abs_of_nonneg, mul_assoc, MeasureTheory.integral_const_mul]
    --> ⊢ √2 ^ 3 * (η / √2 ^ 3 * ∫ (a : Space), γ ‖a‖ * f (√2 • a)) = η * ∫ (p : Space), γ ‖p‖ * f (√2 • p)
    field
  simpa only [scale] using integral_radial_mul_eq h decays y

theorem abs_amplitude_le (potential : Potential.Checks) (x : Space) :
    |Potential.amplitude x| ≤ ∑ i ∈ range lo_waves, |lo_wave i| :=
  norm_sum_le_of_le (E := ℝ) _ fun i hi => by
    --> ⊢ ‖lo_wave i * Real.exp (-lo_wave_decay i * ‖x‖ ^ 2)‖ ≤ |lo_wave i|
    grw [Real.norm_eq_abs, abs_mul, Real.abs_exp, ← potential.wave_decay_pos (mem_range.1 hi)]
    --> ⊢ |lo_wave i| * Real.exp (-0 * ‖x‖ ^ 2) ≤ |lo_wave i|
    simp

/-- The coefficients of the linear term of the pair square. -/
def repulsionOf (C : Coeffs) : Coeffs := fun a b c =>
  ∑ i ∈ range (lo_order + 1), (if b.1 ≤ i then lo_chi b.2 i b.1 else 0) * C a (i, b.2) c

theorem expands_repulsionOf (h : Expands K f C) :
    Expands K (synthesis K (repulsionOf C)) (repulsionOf C) :=
  ⟨fun out => sum_eq_zero fun i _ => by
    --> ⊢ (if b✝.1 ≤ i then lo_chi b✝.2 i b✝.1 else 0) * C a✝ (i, b✝.2) c✝ = 0
    split_ifs
    --> h✝ : b✝.1 ≤ i  ⊢ lo_chi b✝.2 i b✝.1 * C a✝ (i, b✝.2) c✝ = 0
    exacts [mul_eq_zero_of_right _ (h.eq_zero (by omega)), zero_mul _], fun _ => rfl⟩

/-- The linear term applies a triangular matrix to the middle vector. -/
theorem synthesis_repulsionOf (h : Expands lo_order f C) (Q x y : Space) :
    synthesis lo_order (repulsionOf C) (Q, x, y) =
      ∑ b ∈ subshells lo_order, ∑ m ∈ helicities b.2,
        (∑ n ∈ range (b.1 + 1), lo_chi b.2 b.1 n * orbital n b.2 m x) *
          middle lo_order C Q y b m := by
  have linear (b m) : middle lo_order (repulsionOf C) Q y b m =
      ∑ i ∈ range (lo_order + 1),
        (if b.1 ≤ i then lo_chi b.2 i b.1 else 0) * middle lo_order C Q y (i, b.2) m := by
    simp only [middle, repulsionOf, wave, sum_mul, mul_sum, sum_comm (t := range _), mul_assoc]
  simp only [eq_wave_middle (expands_repulsionOf h), wave, linear, sum_subshells, sum_mul,
    sum_comm (s := helicities _)]
  --> ⊢ ∑ x_1 ∈ range (lo_order + 1), ∑ x_2 ∈ range (lo_order + 1), ∑ x_3 ∈ range (lo_order + 1), ∑ x_4 ∈ helicities x_1, (if x_2 ≤ x_3 then lo_chi x_1 x_3 x_2 else 0) * middle lo_order C Q y (x_3, x_1) x_4 * orbital x_2 x_1 x_4 x = ∑ x_1 ∈ range (lo_order + 1), ∑ x_2 ∈ range (lo_order + 1), ∑ x_3 ∈ range (x_2 + 1), ∑ x_4 ∈ helicities x_1, lo_chi x_1 x_2 x_3 * orbital x_3 x_1 x_4 x * middle lo_order C Q y (x_2, x_1) x_4
  refine sum_congr rfl fun l _ => sum_comm.trans (sum_congr rfl fun i hi => .symm ?_)
  --> l : ℕ;  x✝ : l ∈ range (lo_order + 1);  i : ℕ;  hi : i ∈ range (lo_order + 1)
  --> ⊢ ∑ x_1 ∈ range (i + 1), ∑ x_2 ∈ helicities l, lo_chi l i x_1 * orbital x_1 l x_2 x * middle lo_order C Q y (i, l) x_2 = ∑ x_1 ∈ range (lo_order + 1), ∑ x_2 ∈ helicities l, (if x_1 ≤ i then lo_chi l i x_1 else 0) * middle lo_order C Q y (i, l) x_2 * orbital x_1 l x_2 x
  exact sum_subset_zero_on_sdiff (by grind) (fun n hn => by simp [show ¬n ≤ i by grind])
    fun n hn => sum_congr rfl fun _ _ => by rw [ite_eq_left (by grind)]; /-> n : ℕ;  hn : n ∈ range (i + 1);  x✝¹ : ℤ;  x✝ : x✝¹ ∈ helicities l  ⊢ lo_chi l i n * orbital n l x✝¹ x * middle lo_order C Q y (i, l) x✝¹ = lo_chi l i n * middle lo_order C Q y (i, l) x✝¹ * orbital n l x✝¹ x -/ ring

end Jellium.Parquet

end

end Jellium.Lower.Parquet.Repulsion

section Jellium.Lower.Parquet.Values

/-!
# The checker's special functions

`Functions.py` mostly repeats our definitions word for word, so that `rfl` identifies them. But the
checker computes with *balls*, which are numbers with rigorous error bars, and those would grow
quickly in an alternating sum or a three-term recurrence. So it gets Laguerre's polynomials and
Bessel's functions as products of the ratios of successive terms. Here we prove that these detours
give the right values.
-/

open Finset Numerics Jellium.Oscillator Jellium.Math
open scoped Shortcuts

namespace Jellium.Parquet

@[grind =] theorem lo_top_eq : lo_top = 2 * lo_order := rfl

/-- The product of the ratios solves a three-term recurrence, unless one of them is zero. -/
theorem lo_ratios_mul {y : ℕ → ℝ} {a b c d e ratio : ℝ} {count n : ℕ}
    (ne : lo_ratios count a b c d e n ratio ≠ 0) (first : y (n + 1) = ratio * y n)
    (next : ∀ n, y (n + 2) = (a + b * n) * y (n + 1) - (c + (d + e * n) * n) * y n) :
    lo_ratios count a b c d e n ratio * y n = y (count + n) := by
  induction count generalizing n ratio with rw [lo_ratios] at ne ⊢
  --> ne : (if 0 = 0 then 1 else ratio * lo_ratios (0 - 1) a b c d e (n + 1) (a + b * ↑n - (c + (d + e * ↑n) * ↑n) / ratio)) ≠ 0
  --> ⊢ (if 0 = 0 then 1 else ratio * lo_ratios (0 - 1) a b c d e (n + 1) (a + b * ↑n - (c + (d + e * ↑n) * ↑n) / ratio)) * y n = y (0 + n)
  | zero => simp
  | succ count ih =>
    --> ih : ∀ {ratio : ℝ} {n : ℕ}, lo_ratios count a b c d e n ratio ≠ 0 → y (n + 1) = ratio * y n → lo_ratios count a b c d e n ratio * y n = y (count + n)
    --> ne : (if count + 1 = 0 then 1 else ratio * lo_ratios (count + 1 - 1) a b c d e (n + 1) (a + b * ↑n - (c + (d + e * ↑n) * ↑n) / ratio)) ≠ 0
    --> ⊢ (if count + 1 = 0 then 1 else ratio * lo_ratios (count + 1 - 1) a b c d e (n + 1) (a + b * ↑n - (c + (d + e * ↑n) * ↑n) / ratio)) * y n = y (count + 1 + n)
    rw [ite_eq_right count.succ_ne_zero, Nat.add_sub_cancel] at ne ⊢
    --> ne : ratio * lo_ratios count a b c d e (n + 1) (a + b * ↑n - (c + (d + e * ↑n) * ↑n) / ratio) ≠ 0
    --> ⊢ ratio * lo_ratios count a b c d e (n + 1) … * y n = y (count + 1 + n)
    obtain ⟨ne, rest⟩ := mul_ne_zero_iff.1 ne
    --> ne : ratio ≠ 0
    --> rest : lo_ratios count a b c d e (n + 1) (a + b * ↑n - (c + (d + e * ↑n) * ↑n) / ratio) ≠ 0
    rw [Nat.succ_add_eq_add_succ, ← ih rest (by rw [next, first]; field), first]
    --> ⊢ … = lo_ratios count a b c d e (n + 1) (a + b * ↑n - (c + (d + e * ↑n) * ↑n) / ratio) * (ratio * y n)
    ring

theorem lo_heat_eq : lo_heat = monicLaguerre := by
  ext l v n s
  --> l : ℕ;  v : ℝ;  n : ℕ;  s : ℝ  ⊢ lo_heat l v n s = monicLaguerre l v n s
  refine ite_eq_left_iff.2 fun ne =>
      .trans (by simp) (lo_ratios_mul (y := (monicLaguerre l v · s)) ne ?_ fun n => ?_) <;>
    rw [monicLaguerre_succ] <;> push_cast <;> ring

theorem lo_radial_eq : lo_radial = radial := by
  ext n l r
  --> n l : ℕ;  r : ℝ  ⊢ lo_radial n l r = radial n l r
  rw [lo_radial, lo_heat_eq, radial, profile_eq]
  --> ⊢ r ^ l * (monicLaguerre l (-1) n (r ^ 2) / lo_norm n l * lo_gauss (r ^ 2)) = r ^ l * (monicLaguerre l (-1) n (r ^ 2) / √(radialNorm n l) * gauss (r ^ 2))
  rfl

theorem lo_envelope_eq : lo_envelope = orbitalBound := by
  ext τ d Y
  --> τ : ℝ;  d : ℕ;  Y : ℝ  ⊢ lo_envelope τ d Y = orbitalBound τ d Y
  rw [orbitalBound, ← one_div]
  --> ⊢ lo_envelope τ d Y = Real.exp (growthRate τ * Y ^ 2) * (1 / τ) ^ d * (√(√(Real.pi / (2 * growthRate τ)) ^ 3) / √(2 * Real.pi * (1 - τ ^ 2)) ^ 3)
  rfl

theorem lo_bessel_eq {r : ℝ} (hr : 0 ≤ r) (n : ℕ) : lo_bessel n r = bessel n r := by
  obtain rfl | hr := hr.eq_or_lt
  --> hr : 0 ≤ 0  ⊢ lo_bessel n 0 = bessel n 0
  · cases n <;> simp [lo_bessel, bessel, besselRed_zero, besselLead]
  --> hr : 0 < r
  simp only [lo_bessel, ← mul_bessel_zero, mul_div_cancel_left₀ _ hr.ne', ← mul_bessel_one,
    ite_eq_right hr.ne', up_bessel_eq hr, ite_eq_right_iff, mul_ne_zero_iff]
  --> ⊢ 0.7 * ↑n + Real.pi / 1000 < r → lo_ratios n (3 / r) (2 / r) 1 0 0 0 (bessel 1 r / bessel 0 r) ≠ 0 ∧ bessel 0 r ≠ 0 → lo_ratios n (3 / r) (2 / r) 1 0 0 0 (bessel 1 r / bessel 0 r) * bessel 0 r = bessel n r
  exact fun _ ⟨ne, first⟩ => lo_ratios_mul (y := (bessel · r)) ne (div_mul_cancel₀ _ first).symm
    fun n => by grind [bessel_recurrence n r]

variable {l₁ l₂ i m : ℕ}

theorem lo_gaunt_eq (h : max i m ≤ min l₁ l₂ ∧ l₁ + l₂ ≤ lo_top) :
    lo_gaunt l₁ l₂ i m = gaunt (thirdDegree l₁ l₂ i) l₁ l₂ 0 m m :=
  (ite_eq_left h).trans (gaunt_thirdDegree h.1).symm

theorem lo_coupling_eq (h : max i m ≤ min l₁ l₂ ∧ l₁ + l₂ ≤ lo_top) :
    lo_coupling l₁ l₂ i m = clebschGordan (thirdDegree l₁ l₂ i) l₁ l₂ m := by
  rw [lo_coupling, clebschGordan_eq, lo_gaunt_eq h, lo_gaunt_norm]
  --> ⊢ gaunt (thirdDegree l₁ l₂ i) l₁ l₂ 0 ↑m ↑m / √(∑ m ∈ range (min l₁ l₂ + 1), ↑(lo_degeneracy m) * lo_gaunt l₁ l₂ i m ^ 2) = gaunt (thirdDegree l₁ l₂ i) l₁ l₂ 0 ↑m ↑m / √(∑ k ∈ range (min l₁ l₂ + 1), ↑(degeneracy k) * gaunt (thirdDegree l₁ l₂ i) l₁ l₂ 0 ↑k ↑k ^ 2)
  congr! 5 with k hk
  --> k : ℕ;  hk : k ∈ range (min l₁ l₂ + 1)
  --> ⊢ lo_gaunt l₁ l₂ i k = gaunt (thirdDegree l₁ l₂ i) l₁ l₂ 0 ↑k ↑k
  exact lo_gaunt_eq (by grind)

theorem lo_cosine_sq_add (a : ℕ) : lo_cosine a ^ 2 + lo_sine a ^ 2 = 1 := by
  simp only [lo_cosine, lo_sine, div_pow, Real.sq_sqrt (Nat.cast_nonneg _)]
  --> ⊢ 1 ^ 2 / ↑(a + 2) + ↑(a + 1) / ↑(a + 2) = 1
  push_cast
  --> ⊢ 1 ^ 2 / (↑a + 2) + (↑a + 1) / (↑a + 2) = 1
  field

end Jellium.Parquet

end Jellium.Lower.Parquet.Values

section Jellium.Lower.Parquet.FixedPoint

/-!
# Arithmetic in fixed point

The checker's natural numbers are ten times faster than its balls, and six times smaller. So we let
them stand for real numbers with 56 binary places, and bound the rounding errors ourselves.

A result that is out of range is *invalid*, like a floating-point NaN, and so is every result that
depends on it. Our statements hold trivially for invalid numbers. So ranges never come up, until we
check the final results.

`Fixed.py` defines the operations. The number `X` stands for `lo_value X = X / 2 ^ 56 - 2`, and
`lo_ulp` is a unit in its last place. `Near` and `WithinUlps` bound the error of one number, and
`Tracks` those of a table. The main rules are `WithinUlps.times` and `Tracks.dot`.
-/

open Finset Numerics
open scoped Shortcuts

noncomputable section

namespace Jellium.Parquet

variable {X Y n n' L : ℕ} {v w η η' ε ε' : ℝ}

/-- The number `X` is within `η` of `v`, unless it is invalid. -/
def Near (X : ℕ) (v η : ℝ) : Prop := X < lo_invalid → |lo_value X - v| ≤ η

/-- The number `X` is within `n` units in the last place of `v`, unless it is invalid. -/
abbrev WithinUlps (X : ℕ) (v : ℝ) (n : ℕ) : Prop := Near X v (n * lo_ulp)

/-- The sum of the first `n` numbers. -/
def fixedSum (n : ℕ) (X : ℕ → ℕ) : ℕ := lo_sum n (∑ k ∈ range n, X k)

/-- The product of two rows of length `n`, which begin at these addresses of two tables. -/
def shortDot (A X : ℕ → ℕ) (n left right : ℕ) : ℕ :=
  fixedSum n fun k => lo_times (A (lo_back left n k)) (X (lo_back right n k))

/-- It makes no difference that we run through the rows backwards. -/
theorem sum_back (F : ℕ → ℕ → ℕ) (left right : ℕ) :
    ∑ k ∈ range n, F (lo_back left n k) (lo_back right n k) =
      ∑ k ∈ range n, F (left + k) (right + k) :=
  .trans (sum_congr rfl fun k _ => by congr 1 <;> grind [lo_back]) (sum_range_reflect ..)

theorem shortDot_eq {A X : ℕ → ℕ} {left right : ℕ} :
    shortDot A X n left right = fixedSum n fun k => lo_times (A (left + k)) (X (right + k)) :=
  congrArg _ (sum_back (fun i k => lo_times (A i) (X k)) ..)

theorem lo_ulp_eq : lo_ulp = (2 ^ 56)⁻¹ := by norm_num [lo_ulp, lo_one]

theorem lo_ulp_pos : 0 < lo_ulp := by norm_num [lo_ulp_eq]

theorem lo_value_eq (X : ℕ) : lo_value X = (X - lo_zero) * lo_ulp := by
  norm_num [lo_value, lo_zero, lo_ulp_eq, sub_mul]

@[simp] theorem lo_value_zero : lo_value lo_zero = 0 := by simp [lo_value_eq]

@[simp] theorem lo_multiple_zero : lo_multiple n lo_zero = lo_zero := by
  simp +decide [lo_multiple]

@[simp] theorem lo_abs_zero : lo_abs lo_zero = 0 := rfl

theorem abs_value_eq (X : ℕ) : |lo_value X| = lo_abs X * lo_ulp := by
  rw [lo_value_eq, abs_mul, abs_of_pos lo_ulp_pos, lo_abs]
  --> ⊢ |↑X - ↑lo_zero| * lo_ulp = ↑(if X < lo_zero then lo_zero - X else X - lo_zero) * lo_ulp
  obtain h | h := lt_or_ge X lo_zero
  --> h : X < lo_zero
  · rw [ite_eq_left h, abs_sub_comm, ← Nat.cast_sub h.le, Nat.abs_cast]
  --> h : lo_zero ≤ X
  · rw [ite_eq_right h.not_gt, ← Nat.cast_sub h, Nat.abs_cast]

/-- Numbers whose absolute values have a moderate sum are valid. -/
theorem valid_of_sum_lt {X : ℕ → ℕ} (h : ∑ k ∈ range n, lo_abs (X k) < 128 * lo_one) (k : ℕ)
    (hk : k < n) : X k < lo_invalid := by
  have := (single_le_sum (by simp) (mem_range.2 hk)).trans_lt h
  --> this : lo_abs (X k) < 128 * lo_one
  simp only [lo_abs, lo_one, lo_zero, lo_invalid] at this ⊢
  --> this : (if X k < 144115188075855872 then 144115188075855872 - X k else X k - 144115188075855872) < 128 * 72057594037927936
  --> ⊢ X k < 18374686479671623680
  lia

theorem valid_of_abs_lt (h : |lo_value X| < 100) : X < lo_invalid := by
  rw [lo_value, lo_ulp_eq] at h
  --> h : |↑X * (2 ^ 56)⁻¹ - 2| < 100
  rify [lo_invalid]
  --> ⊢ ↑X < 18374686479671623680
  linarith [lt_of_abs_lt h]

theorem abs_value_le (h : X ≤ 4 * lo_one) : |lo_value X| ≤ 2 := by
  rify [lo_one] at h
  --> h : ↑X ≤ 4 * 72057594037927936
  rw [lo_value, lo_ulp_eq, abs_le]
  --> ⊢ -2 ≤ ↑X * (2 ^ 56)⁻¹ - 2 ∧ ↑X * (2 ^ 56)⁻¹ - 2 ≤ 2
  constructor <;> linarith [X.cast_nonneg (α := ℝ)]

/-- A whole product would overflow, so we split each factor into two limbs. -/
theorem mul_by_limbs (Y X : ℕ) :
    lo_high Y X * lo_one + lo_low Y X * lo_limb ≤ Y * X ∧
    Y * X + 1 ≤ (lo_high Y X + 1) * lo_one + lo_low Y X * lo_limb := by
  have whole := congr($(Y.div_add_mod lo_limb) * $(X.div_add_mod lo_limb))
  --> whole : (lo_limb * (Y / lo_limb) + Y % lo_limb) * (lo_limb * (X / lo_limb) + X % lo_limb) = Y * X
  have rest := Nat.mul_lt_mul'' (Y.mod_lt (y := lo_limb) (by decide))
    (X.mod_lt (y := lo_limb) (by decide))
  --> rest : Y % lo_limb * (X % lo_limb) < lo_limb * lo_limb
  rw [lo_high, lo_low, show lo_one = lo_limb * lo_limb from rfl]
  --> ⊢ Y / lo_limb * (X / lo_limb) * (lo_limb * lo_limb) + (Y / lo_limb * (X % lo_limb) + Y % lo_limb * (X / lo_limb)) * lo_limb ≤ Y * X ∧ Y * X + 1 ≤ (Y / lo_limb * (X / lo_limb) + 1) * (lo_limb * lo_limb) + (Y / lo_limb * (X % lo_limb) + Y % lo_limb * (X / lo_limb)) * lo_limb
  constructor <;> linarith [(Y % lo_limb * (X % lo_limb)).zero_le]

theorem lo_low_le (h : max Y X ≤ 8 * lo_one) : lo_low Y X ≤ 16 * lo_one := by
  grw [lo_low, (Y.mod_lt (by decide)).le, (X.mod_lt (by decide)).le, (max_le_iff.1 h).1,
    (max_le_iff.1 h).2]
  --> ⊢ 8 * lo_one / lo_limb * lo_limb + lo_limb * (8 * lo_one / lo_limb) ≤ 16 * lo_one
  decide

/-- A valid product has valid factors, and is right to the last place. -/
theorem of_times_lt (h : lo_times Y X < lo_invalid) :
    (Y < lo_invalid ∧ X < lo_invalid) ∧ |lo_value Y| ≤ 2 ∧ |lo_value X| ≤ 1 ∧
    |lo_value (lo_times Y X) - lo_value Y * lo_value X| ≤ lo_ulp := by
  have range : Y ≤ 4 * lo_one ∧ lo_one ≤ X ∧ X ≤ 3 * lo_one :=
    by_contra fun hn => h.ne (ite_eq_right hn)
  have limbs := And.intro (mul_by_limbs Y X) (@lo_low_le X Y (by lia))
  -- The product is at least `-2`, so no subtraction stops at zero.
  --> limbs : (lo_high Y X * lo_one + lo_low Y X * lo_limb ≤ Y * X ∧ Y * X + 1 ≤ (lo_high Y X + 1) * lo_one + lo_low Y X * lo_limb) ∧ lo_low Y X ≤ 16 * lo_one
  have positive : 2 * (Y + X) * lo_one ≤ Y * X + 6 * lo_one * lo_one := by
    obtain ⟨_, _, _⟩ := range
    --> left✝¹ : Y ≤ 4 * lo_one;  left✝ : lo_one ≤ X;  right✝ : X ≤ 3 * lo_one
    obtain _ | _ := le_total Y (2 * lo_one) <;> nlinarith
  have result : lo_times Y X = _ := ite_eq_left range
  --> result : lo_times Y X = lo_high Y X + (6 * lo_one + 16 * lo_limb) - (16 * lo_one - lo_low Y X) / lo_limb - 2 * (Y + X)
  have close : (lo_times Y X + 2 * (Y + X)) * lo_one ≤ Y * X + (6 * lo_one + 1) * lo_one ∧
      Y * X + 6 * lo_one * lo_one ≤ (lo_times Y X + 2 * (Y + X) + 1) * lo_one := by
    simp only [lo_one, lo_limb] at *
    --> range : Y ≤ 4 * 72057594037927936 ∧ 72057594037927936 ≤ X ∧ X ≤ 3 * 72057594037927936
    --> limbs : (lo_high Y X * 72057594037927936 + lo_low Y X * 268435456 ≤ Y * X ∧ Y * X + 1 ≤ (lo_high Y X + 1) * 72057594037927936 + lo_low Y X * 268435456) ∧ lo_low Y X ≤ 16 * 72057594037927936
    --> positive : 2 * (Y + X) * 72057594037927936 ≤ Y * X + 6 * 72057594037927936 * 72057594037927936
    --> result : lo_times Y X = lo_high Y X + (6 * 72057594037927936 + 16 * 268435456) - (16 * 72057594037927936 - lo_low Y X) / 268435456 - 2 * (Y + X)
    --> ⊢ (lo_times Y X + 2 * (Y + X)) * 72057594037927936 ≤ Y * X + (6 * 72057594037927936 + 1) * 72057594037927936 ∧ Y * X + 6 * 72057594037927936 * 72057594037927936 ≤ (lo_times Y X + 2 * (Y + X) + 1) * 72057594037927936
    lia
  simp only [lo_value, lo_ulp_eq, lo_one, lo_invalid, abs_le] at range close ⊢
  --> range : Y ≤ 4 * 72057594037927936 ∧ 72057594037927936 ≤ X ∧ X ≤ 3 * 72057594037927936
  --> close : (lo_times Y X + 2 * (Y + X)) * 72057594037927936 ≤ Y * X + (6 * 72057594037927936 + 1) * 72057594037927936 ∧ Y * X + 6 * 72057594037927936 * 72057594037927936 ≤ (lo_times Y X + 2 * (Y + X) + 1) * 72057594037927936
  --> ⊢ (Y < 18374686479671623680 ∧ X < 18374686479671623680) ∧ (-2 ≤ ↑Y * (2 ^ 56)⁻¹ - 2 ∧ ↑Y * (2 ^ 56)⁻¹ - 2 ≤ 2) ∧ (-1 ≤ ↑X * (2 ^ 56)⁻¹ - 2 ∧ ↑X * (2 ^ 56)⁻¹ - 2 ≤ 1) ∧ -(2 ^ 56)⁻¹ ≤ ↑(lo_times Y X) * (2 ^ 56)⁻¹ - 2 - (↑Y * (2 ^ 56)⁻¹ - 2) * (↑X * (2 ^ 56)⁻¹ - 2) ∧ ↑(lo_times Y X) * (2 ^ 56)⁻¹ - 2 - (↑Y * (2 ^ 56)⁻¹ - 2) * (↑X * (2 ^ 56)⁻¹ - 2) ≤ (2 ^ 56)⁻¹
  rify at range close ⊢
  --> range : ↑Y ≤ 4 * 72057594037927936 ∧ 72057594037927936 ≤ ↑X ∧ ↑X ≤ 3 * 72057594037927936
  --> close : (↑(lo_times Y X) + 2 * (↑Y + ↑X)) * 72057594037927936 ≤ ↑Y * ↑X + … ∧ ↑Y * ↑X + … ≤ (↑(lo_times Y X) + 2 * (↑Y + ↑X) + 1) * 72057594037927936
  --> ⊢ (↑Y < 18374686479671623680 ∧ ↑X < 18374686479671623680) ∧ …
  and_intros <;>
    linarith only [range.1, range.2.1, range.2.2, close.1, close.2, Y.cast_nonneg (α := ℝ)]

namespace Near

theorem of_eq (h : lo_value X = v) : Near X v 0 := by simp [Near, h]

theorem mono (h : Near X v η) (hv : w = v) (hη : η ≤ η') : Near X w η' :=
  fun hX => hv ▸ (h hX).trans hη

theorem eq (h : Near X v 0) (hX : X < lo_invalid) : lo_value X = v :=
  sub_eq_zero.1 (abs_nonpos_iff.1 (h hX))

theorem trans (h : Near X v η) (h' : |v - w| ≤ η') : Near X w (η + η') :=
  fun hX => (abs_sub_le ..).trans (add_le_add (h hX) h')

/-- If a result is marked invalid unless `P` holds, then its bound may assume `P`. -/
theorem guard {P : Prop} [Decidable P] (h : P → |lo_value X - v| ≤ η) :
    Near (if P then X else lo_invalid) v η := by grind [Near]

/-- A sum is exact, so it only adds up the errors of its terms. -/
theorem sum {X : ℕ → ℕ} {v η : ℕ → ℝ} (h : ∀ k < n, Near (X k) (v k) (η k)) :
    Near (fixedSum n X) (∑ k ∈ range n, v k) (∑ k ∈ range n, η k) := guard fun valid => by
  --> ⊢ |lo_value (∑ k ∈ range n, X k + lo_zero - n * lo_zero) - ∑ k ∈ range n, v k| ≤ ∑ k ∈ range n, η k
  refine le_trans (le_of_eq (congrArg _ ?_)) ((abs_sum_le_sum_abs ..).trans (sum_le_sum fun k hk =>
    h k (mem_range.1 hk) ((single_le_sum (by simp) hk).trans_lt valid.1)))
  --> ⊢ … = ∑ i ∈ range n, (lo_value (X i) - v i)
  simp only [lo_value_eq, Nat.cast_sub valid.2]
  --> ⊢ (↑(∑ k ∈ range n, X k + lo_zero) - ↑(n * lo_zero) - ↑lo_zero) * lo_ulp - ∑ k ∈ range n, v k = ∑ x ∈ range n, ((↑(X x) - ↑lo_zero) * lo_ulp - v x)
  simp [← sum_mul, sub_right_comm _ _ (lo_zero : ℝ)]

theorem add (hX : Near X v η) (hY : Near Y w η') : Near (lo_plus X Y) (v + w) (η + η') := by
  have := sum (n := 2) (X := (if · = 0 then X else Y)) (v := (if · = 0 then v else w))
    (η := (if · = 0 then η else η')) (by grind)
  --> this : Near (fixedSum 2 fun x => if x = 0 then X else Y) (∑ k ∈ range 2, if k = 0 then v else w) (∑ k ∈ range 2, if k = 0 then η else η')
  simpa [sum_range_succ, fixedSum, lo_plus] using this

theorem neg (h : Near X v η) : Near (lo_minus X) (-v) η := guard fun valid => by
  --> ⊢ |lo_value (2 * lo_zero - X) - -v| ≤ η
  grw [← h (valid.trans_lt (by decide)), ← abs_neg]
  --> ⊢ |(-(lo_value (2 * lo_zero - X) - -v))| ≤ |lo_value X - v|
  push_cast [lo_value_eq, valid]
  --> ⊢ |(-((2 * ↑lo_zero - ↑X - ↑lo_zero) * lo_ulp - -v))| ≤ |(↑X - ↑lo_zero) * lo_ulp - v|
  exact (congrArg _ (by ring)).le

theorem multiple (h : Near X v η) (n : ℕ) : Near (lo_multiple n X) (n * v) (n * η) :=
  guard fun valid => by
    --> ⊢ |lo_value (lo_zero + n * (X - lo_zero) - n * (lo_zero - X)) - ↑n * v| ≤ ↑n * η
    have parts (Z) : ((X - Z : ℕ) : ℝ) + Z = (Z - X : ℕ) + X := by norm_cast; /-> ⊢ X - Z + Z = Z - X + X -/ omega
    grw [← h valid.1, ← n.abs_cast (R := ℝ), ← abs_mul, Nat.abs_cast]
    --> ⊢ |lo_value (lo_zero + n * (X - lo_zero) - n * (lo_zero - X)) - ↑n * v| ≤ |↑n * (lo_value X - v)|
    push_cast [lo_value_eq, Nat.cast_sub (valid.2.trans le_self_add)]
    --> ⊢ |(↑lo_zero + ↑n * ↑(X - lo_zero) - ↑n * ↑(lo_zero - X) - ↑lo_zero) * lo_ulp - ↑n * v| ≤ |↑n * ((↑X - ↑lo_zero) * lo_ulp - v)|
    exact (congrArg _ (by linear_combination n * lo_ulp * parts lo_zero)).le

/-- Undoing a magnification by `d`, which also shrinks the errors that were made meanwhile. -/
theorem fraction {d : ℕ} (h : Near X (d * v) (d * η + L * lo_ulp)) (pos : 0 < d) (n : ℕ) :
    Near (lo_fraction n d X) (n * v) (n * η + (n * L / d + 2 : ℕ) * lo_ulp) := guard fun valid => by
  --> ⊢ |lo_value (if X < lo_zero then lo_zero - n * lo_abs X / d else lo_zero + n * lo_abs X / d) - ↑n * v| ≤ ↑n * η + ↑(n * L / d + 2) * lo_ulp
  have floor (a : ℕ) : |(a / d : ℕ) - (a / d : ℝ)| ≤ 1 :=
    Nat.floor_div_eq_div (K := ℝ) a d ▸ Nat.abs_floor_sub_le (by positivity)
  have ulp := lo_ulp_pos
  --> ulp : 0 < lo_ulp
  have scaled : |n / d * lo_value X - n * v| ≤ n * η + (n * L : ℕ) / d * lo_ulp := by
    grw [show n * v = n / d * (d * v) by field, ← mul_sub, abs_mul, h valid.1,
      abs_of_nonneg (by positivity)]
    --> ⊢ ↑n / ↑d * (↑d * η + ↑L * lo_ulp) ≤ ↑n * η + ↑(n * L) / ↑d * lo_ulp
    exact le_of_eq (by push_cast; /-> ⊢ ↑n / ↑d * (↑d * η + ↑L * lo_ulp) = ↑n * η + ↑n * ↑L / ↑d * lo_ulp -/ field)
  have count := (abs_le.1 (floor (n * L))).1
  --> count : -1 ≤ ↑(n * L / d) - ↑(n * L) / ↑d
  refine (abs_sub_le ..).trans ((add_le_add (b := 1 * |lo_ulp|) ?_ scaled).trans ?_)
  --> ⊢ |… - ↑n / ↑d * lo_value X| ≤ 1 * |lo_ulp|
  · grw [← floor (n * lo_abs X), ← abs_mul]
    --> ⊢ … ≤ |(↑(n * lo_abs X / d) - ↑(n * lo_abs X) / ↑d) * lo_ulp|
    generalize n * lo_abs X / d = q at valid ⊢
    --> q : ℕ;  valid : X < lo_invalid ∧ q ≤ lo_zero
    --> ⊢ |lo_value (if X < lo_zero then lo_zero - q else lo_zero + q) - ↑n / ↑d * lo_value X| ≤ |(↑q - ↑(n * lo_abs X) / ↑d) * lo_ulp|
    refine (abs_eq_abs.2 ((le_or_gt lo_zero X).imp (fun high => ?_) fun low => ?_)).le
    --> high : lo_zero ≤ X
    --> ⊢ lo_value (if X < lo_zero then lo_zero - q else lo_zero + q) - ↑n / ↑d * lo_value X = (↑q - ↑(n * lo_abs X) / ↑d) * lo_ulp
    · rw [ite_eq_right high.not_gt, lo_abs, ite_eq_right high.not_gt]
      --> ⊢ lo_value (lo_zero + q) - ↑n / ↑d * lo_value X = (↑q - ↑(n * (X - lo_zero)) / ↑d) * lo_ulp
      push_cast [lo_value_eq, Nat.cast_sub high]
      --> ⊢ (↑lo_zero + ↑q - ↑lo_zero) * lo_ulp - ↑n / ↑d * ((↑X - ↑lo_zero) * lo_ulp) = (↑q - ↑n * (↑X - ↑lo_zero) / ↑d) * lo_ulp
      ring
    --> low : X < lo_zero  ⊢ … = -((↑q - ↑(n * lo_abs X) / ↑d) * lo_ulp)
    · rw [ite_eq_left low, lo_abs, ite_eq_left low]
      --> ⊢ lo_value (lo_zero - q) - ↑n / ↑d * lo_value X = -((↑q - ↑(n * (lo_zero - X)) / ↑d) * lo_ulp)
      push_cast [lo_value_eq, Nat.cast_sub low.le, Nat.cast_sub valid.2]
      --> ⊢ (↑lo_zero - ↑q - ↑lo_zero) * lo_ulp - ↑n / ↑d * ((↑X - ↑lo_zero) * lo_ulp) = -((↑q - ↑n * (↑lo_zero - ↑X) / ↑d) * lo_ulp)
      ring
  --> ⊢ 1 * |lo_ulp| + (↑n * η + ↑(n * L) / ↑d * lo_ulp) ≤ ↑n * η + ↑(n * L / d + 2) * lo_ulp
  · rw [abs_of_pos ulp, Nat.cast_add, Nat.cast_two]
    --> ⊢ 1 * lo_ulp + (↑n * η + ↑(n * L) / ↑d * lo_ulp) ≤ ↑n * η + (↑(n * L / d) + 2) * lo_ulp
    linear_combination lo_ulp * count

theorem abs_mul_sub_le (hY : Near Y w η) (hX : Near X v η')
    (valid : Y < lo_invalid ∧ X < lo_invalid) (two : |lo_value Y| ≤ 2) :
    |lo_value Y * lo_value X - w * v| ≤ η * |v| + 2 * η' := by
  grw [abs_sub_le _ (lo_value Y * v), ← sub_mul, ← mul_sub, abs_mul, abs_mul, two, hY valid.1,
    hX valid.2, add_comm]

end Near

namespace WithinUlps

theorem of_eq (h : lo_value X = v) : WithinUlps X v n :=
  (Near.of_eq h).mono rfl (by positivity [lo_ulp_pos])

theorem eq (h : WithinUlps X v 0) (hX : X < lo_invalid) : lo_value X = v :=
  (Near.mono h rfl (by simp)).eq hX

theorem round (v : ℝ) : WithinUlps (lo_round v) v 1 :=
  Near.guard fun h => by rwa [Nat.cast_one, one_mul]

theorem mono (h : WithinUlps X v n) (hv : w = v) (hn : n ≤ n' := by omega) : WithinUlps X w n' :=
  Near.mono h hv (by have := lo_ulp_pos; /-> this : 0 < lo_ulp  ⊢ ↑n * lo_ulp ≤ ↑n' * lo_ulp -/ gcongr)

/-- The error of a sum of at most `L` terms. -/
theorem sum {X : ℕ → ℕ} {v : ℕ → ℝ} (L : ℕ) (h : ∀ k < n', WithinUlps (X k) (v k) n)
    (hL : n' ≤ L := by omega) : WithinUlps (fixedSum n' X) (∑ k ∈ range n', v k) (L * n) :=
  mono ((Near.sum h).mono rfl (by simp [mul_assoc])) rfl (Nat.mul_le_mul_right n hL)

/-- We may skip terms that are zero, at both ends of a sum. -/
theorem sum_from {X : ℕ → ℕ} {v : ℕ → ℝ} {total : ℕ} (start L : ℕ)
    (h : ∀ k < n', WithinUlps (X k) (v (k + start)) n)
    (zero : ∀ k < total, k < start ∨ n' + start ≤ k → v k = 0) (le : n' ≤ total - start ∧ n' ≤ L) :
    WithinUlps (fixedSum n' X) (∑ k ∈ range total, v k) (L * n) :=
  (sum L h).mono <| .symm <| sum_of_injOn (· + start) (by simp [Set.InjOn]) (fun _ _ => by grind)
    (fun k hk out => zero k (mem_range.1 hk) (by_contra fun _ => out ⟨k - start, by grind⟩))
    fun _ _ => rfl

theorem multiple (h : WithinUlps X v n) (hL : n' ≤ L) :
    WithinUlps (lo_multiple n' X) (n' * v) (L * n) :=
  mono ((Near.multiple h n').mono rfl (by simp [mul_assoc])) rfl (Nat.mul_le_mul_right n hL)

/-- **The error of a product.** We needn't assume that the factors are at most `2` and `1`, since
otherwise the product is invalid. -/
theorem times (hY : WithinUlps Y w n) (hX : WithinUlps X v n') (hn : n ≤ 10 ^ 9 := by omega) :
    WithinUlps (lo_times Y X) (w * v) (n + 3 * n' + 1) := fun valid => by
  --> ⊢ |lo_value (lo_times Y X) - w * v| ≤ ↑(n + 3 * n' + 1) * lo_ulp
  obtain ⟨valid, two, one, close⟩ := of_times_lt valid
  --> valid : Y < lo_invalid ∧ X < lo_invalid;  two : |lo_value Y| ≤ 2;  one : |lo_value X| ≤ 1
  --> close : |lo_value (lo_times Y X) - lo_value Y * lo_value X| ≤ lo_ulp
  have three : |w| ≤ 3 := by
    grw [← sub_sub_cancel (lo_value Y) w, abs_sub, two, hY valid.1, lo_ulp_eq, hn]
    --> ⊢ 2 + ↑(10 ^ 9) * (2 ^ 56)⁻¹ ≤ 3
    norm_num
  grw [abs_sub_le _ (lo_value Y * lo_value X), close, abs_sub_le _ (w * lo_value X), ← sub_mul,
    ← mul_sub, abs_mul, abs_mul, one, three, hY valid.1, hX valid.2]
  --> ⊢ lo_ulp + (↑n * lo_ulp * 1 + 3 * (↑n' * lo_ulp)) ≤ ↑(n + 3 * n' + 1) * lo_ulp
  exact le_of_eq (by push_cast; /-> ⊢ lo_ulp + (↑n * lo_ulp * 1 + 3 * (↑n' * lo_ulp)) = (↑n + 3 * ↑n' + 1) * lo_ulp -/ ring)

end WithinUlps

/-! ### Tables -/

variable {ι κ : Type*} {P : ι → Prop} {Q : κ → Prop} {T S u u' : ι → ℕ} {x y : ι → ℝ}

/-- We round absolute values up, before we square them. -/
theorem sq_value_le (grain : ℕ) [NeZero grain] (X : ℕ) :
    lo_value X ^ 2 ≤ lo_square grain X * (grain * lo_ulp) ^ 2 := by
  have up (a : ℕ) : a ≤ grain * ((a + (grain - 1)) / grain) := by
    grind [Nat.lt_mul_div_succ (a + (grain - 1)) grain.pos_of_neZero]
  grw [← sq_abs, abs_value_eq, mul_pow, up (lo_abs X), lo_square]
  --> ⊢ ↑(grain * ((lo_abs X + (grain - 1)) / grain)) ^ 2 * lo_ulp ^ 2 ≤ ↑((lo_abs X + (grain - 1)) / grain * ((lo_abs X + (grain - 1)) / grain)) * (↑grain * lo_ulp) ^ 2
  exact le_of_eq (by push_cast; /-> ⊢ (↑grain * ↑((lo_abs X + (grain - 1)) / grain)) ^ 2 * lo_ulp ^ 2 = ↑((lo_abs X + (grain - 1)) / grain) * ↑((lo_abs X + (grain - 1)) / grain) * (↑grain * lo_ulp) ^ 2 -/ ring)

theorem euclideanLE_of_squares (grain : ℕ) (s : Finset ι)
    (h : ∀ i, x i ^ 2 ≤ S i * (grain * lo_ulp) ^ 2) :
    EuclideanLE (· ∈ s) x (lo_root grain (∑ i ∈ s, S i)) := by
  convert euclideanLE_finset s h
  --> ⊢ lo_root grain (∑ i ∈ s, S i) = √(∑ i ∈ s, ↑(S i) * (↑grain * lo_ulp) ^ 2)
  simp [lo_root, ← sum_mul, Real.sqrt_sq (mul_nonneg grain.cast_nonneg lo_ulp_pos.le), sq_nonneg]

/-- The computed norm of a table whose entry `i` counts `times i` times. -/
theorem euclideanLE_weighted (grain : ℕ) [NeZero grain] (s : Finset ι) (times T : ι → ℕ) :
    EuclideanLE (· ∈ s) (fun i => √(times i) * lo_value (T i))
      (lo_root grain (∑ i ∈ s, times i * lo_square grain (T i))) :=
  euclideanLE_of_squares _ _ fun i => by
    --> ⊢ (√↑(times i) * lo_value (T i)) ^ 2 ≤ ↑(times i * lo_square grain (T i)) * (↑grain * lo_ulp) ^ 2
    grw [mul_pow, Real.sq_sqrt (by simp), sq_value_le grain, Nat.cast_mul, mul_assoc]

/-- The table `T` stands for the array `x` where `P` holds. One part of its error has the Euclidean
norm `ε`, and the other is at most `u i` units in the last place of the entry `i`. -/
def Tracks (P : ι → Prop) (T : ι → ℕ) (x : ι → ℝ) (ε : ℝ) (u : ι → ℕ) : Prop :=
  ∃ e, EuclideanLE P e ε ∧ ∀ i, P i → WithinUlps (T i) (x i + e i) (u i)

namespace Tracks

theorem of_withinUlps (h : ∀ i, P i → WithinUlps (T i) (x i) n) : Tracks P T x 0 fun _ => n :=
  ⟨_, .zero, by simpa⟩

/-- To show that a table tracks an array, it is enough to bound the first part of each error. -/
theorem of_near (hy : EuclideanLE P y ε) (h : ∀ i, P i → Near (T i) (x i) (y i + n * lo_ulp)) :
    Tracks P T x ε fun _ => n := by
  refine ⟨fun i => max (-|y i|) (min |y i| (lo_value (T i) - x i)),
    hy.mono le_rfl fun i hi _ => ⟨hi, abs_le.2 (by simp)⟩, fun i hi valid => ?_⟩
  --> i : ι;  hi : P i;  valid : T i < lo_invalid
  --> ⊢ |lo_value (T i) - (x i + (fun i => max (-|y i|) (min |y i| (lo_value (T i) - x i))) i)| ≤ ↑((fun x => n) i) * lo_ulp
  have := And.intro (h i hi valid) (mul_nonneg n.cast_nonneg lo_ulp_pos.le)
  --> this : |lo_value (T i) - x i| ≤ y i + ↑n * lo_ulp ∧ 0 ≤ ↑n * lo_ulp
  generalize n * lo_ulp = η at this
  --> η : ℝ;  this : |lo_value (T i) - x i| ≤ y i + η ∧ 0 ≤ η
  --> ⊢ |lo_value (T i) - (x i + (fun i => max (-|y i|) (min |y i| (lo_value (T i) - x i))) i)| ≤ η
  grind only [abs, max_def, min_def]

variable (h : Tracks P T x ε u)
include h

theorem nonneg : 0 ≤ ε := h.choose_spec.1.nonneg

theorem mono (hε : ε ≤ ε') (hu : ∀ i, P i → u i ≤ u' i) : Tracks P T x ε' u' :=
  have ⟨e, he, h⟩ := h
  ⟨e, he.mono hε fun _ hi _ => ⟨hi, le_rfl⟩, fun i hi => (h i hi).mono rfl (hu i hi)⟩

/-- Relabelling. Up to `L` entries, with different tags, may have the same source. -/
theorem comp_tagged {S : κ → ℕ} {y : κ → ℝ} (σ : κ → ι) (tag : κ → ℕ)
    (maps : ∀ k, Q k → (P (σ k) ∧ tag k < L) ∧ S k = T (σ k) ∧ y k = x (σ k))
    (inj : ∀ k k', Q k → Q k' → σ k = σ k' → tag k = tag k' → k = k') :
    Tracks Q S y (√L * ε) fun k => u (σ k) :=
  have ⟨_, he, h⟩ := h
  ⟨_, he.comp_tagged σ tag (maps · · |>.1) inj,
    fun k hk => by simpa only [maps k hk] using h _ (maps k hk).1.1⟩

theorem comp {S : κ → ℕ} {y : κ → ℝ} (σ : κ → ι)
    (maps : ∀ k, Q k → P (σ k) ∧ S k = T (σ k) ∧ y k = x (σ k))
    (inj : ∀ k k', Q k → Q k' → σ k = σ k' → k = k') : Tracks Q S y ε fun k => u (σ k) := by
  simpa using h.comp_tagged (Q := Q) (S := S) (y := y) σ 0 (L := 1) (by simpa) (by simpa)

/-- Entries that are exactly zero may be added. -/
theorem extend {P' : ι → Prop}
    (cases : ∀ i, P' i → P i ∧ S i = T i ∧ y i = x i ∨ S i = lo_zero ∧ y i = 0) :
    Tracks P' S y ε u := by
  obtain ⟨e, he, h⟩ := h
  --> e : ι → ℝ;  he : EuclideanLE P e ε;  h : ∀ (i : ι), P i → WithinUlps (T i) (x i + e i) (u i)
  refine ⟨fun i => if S i = lo_zero ∧ y i = 0 then 0 else e i, he.mono le_rfl (by grind),
    fun i hi => ?_⟩
  --> i : ι;  hi : P' i
  --> ⊢ WithinUlps (S i) (y i + (fun i => if S i = lo_zero ∧ y i = 0 then 0 else e i) i) (u i)
  beta_reduce
  --> ⊢ WithinUlps (S i) (y i + if S i = lo_zero ∧ y i = 0 then 0 else e i) (u i)
  split_ifs with zero
  --> zero : S i = lo_zero ∧ y i = 0  ⊢ WithinUlps (S i) (y i + 0) (u i)
  · exact .of_eq (by simp [zero])
  --> zero : ¬(S i = lo_zero ∧ y i = 0)  ⊢ WithinUlps (S i) (y i + e i) (u i)
  · have same := (cases i hi).resolve_right zero
    --> same : P i ∧ S i = T i ∧ y i = x i
    simpa only [same] using h i same.1

/-- We may drop some entries, if we add their norm to the error. -/
theorem truncate (keep : ι → Prop) [DecidablePred keep]
    (norm : EuclideanLE P (fun i => lo_value (if keep i then lo_zero else T i)) v)
    (small : v < 100) : Tracks P (fun i => if keep i then T i else lo_zero) x (ε + v) u := by
  obtain ⟨e, he, h⟩ := h
  --> e : ι → ℝ;  he : EuclideanLE P e ε;  h : ∀ (i : ι), P i → WithinUlps (T i) (x i + e i) (u i)
  refine ⟨_, he.add (one_mul v ▸ norm.mul (y := -1) zero_le_one (by simp)), fun i hi _ => ?_⟩
  --> i : ι;  hi : P i;  x✝ : (fun i => if keep i then T i else lo_zero) i < lo_invalid
  --> ⊢ |lo_value (… i) - (x i + (e i + (-1) i * lo_value (if keep i then lo_zero else T i)))| ≤ ↑(u i) * lo_ulp
  have valid := valid_of_abs_lt ((norm.abs_le hi).trans_lt small)
  --> valid : (if keep i then lo_zero else T i) < lo_invalid
  refine le_of_eq_of_le (congrArg _ ?_) (h i hi (by grind only))
  --> ⊢ … = lo_value (T i) - (x i + e i)
  by_cases kept : keep i <;> simp [kept]
  --> kept : ¬keep i  ⊢ lo_value (T i) + -e i + -x i = lo_value (T i) - (x i + e i)
  ring

theorem add (h' : Tracks P S y ε' u') :
    Tracks P (fun i => lo_plus (T i) (S i)) (fun i => x i + y i) (ε + ε') (u + u') :=
  have ⟨_, he, h⟩ := h
  have ⟨_, he', h'⟩ := h'
  ⟨_, he.add he', fun i hi => ((h i hi).add (h' i hi)).mono (by ring) (by simp [add_mul])⟩

/-- The errors in the last places can be added to the Euclidean part. -/
theorem absorb (norm : EuclideanLE P (u · * lo_ulp) ε') : Tracks P T x (ε + ε') 0 := by
  obtain ⟨e, he, h⟩ := h
  --> e : ι → ℝ;  he : EuclideanLE P e ε;  h : ∀ (i : ι), P i → WithinUlps (T i) (x i + e i) (u i)
  exact of_near ((he.mono (y := (|e ·|)) le_rfl (by simp +contextual)).add norm)
    fun i hi => ((h i hi).trans le_rfl).mono rfl (by simp [add_comm])

end Tracks

theorem Tracks.euclideanLE (h : Tracks P T x ε 0) (valid : ∀ i, P i → T i < lo_invalid) :
    EuclideanLE P (fun i => x i - lo_value (T i)) ε :=
  have ⟨_, he, h⟩ := h
  he.mono le_rfl fun i hi _ => ⟨hi, by simp [(h i hi).eq (valid i hi)]⟩

theorem Tracks.near (h : Tracks P T x ε 0) {i : ι} (hi : P i) : Near (T i) (x i) ε := fun valid =>
  have ⟨_, he, h⟩ := h
  by simpa [(h i hi).eq valid] using he.abs_le hi

theorem Tracks.multiple (h : Tracks P T x ε 0) (n : ℕ) :
    Tracks P (fun i => lo_multiple n (T i)) (n * x ·) (n * ε) 0 :=
  have ⟨_, he, h⟩ := h
  ⟨_, he.const_mul n, fun i hi => ((h i hi).multiple le_rfl).mono (mul_add ..).symm (by simp)⟩

/-! ### Matrices -/

/-- The numbers `a` are the rounded entries of an `m × n` matrix `A`, whose norm is at most `g`. -/
structure Rounds (m n : ℕ) (a : ℕ → ℕ → ℕ) (A : ℕ → ℕ → ℝ) (g : ℝ) : Prop where
  gain : OpNormLE m n A g
  eq : ∀ i < m, ∀ k < n, a i k = lo_round (A i k)

theorem Rounds.mono {a : ℕ → ℕ → ℕ} {A : ℕ → ℕ → ℝ} (h : Rounds L n a A v) (le : n' ≤ n) :
    Rounds L n' a A v :=
  ⟨h.gain.mono le_rfl le, fun i hi k hk => h.eq i hi k (hk.trans_le le)⟩

/-- Two rows of length `n` are so small that their product is within its own rounding errors. -/
def IsFaint (n : ℕ) (Y X : ℕ → ℕ) : Prop :=
  (∑ k ∈ range n, lo_abs (Y k) + 1) * ∑ k ∈ range n, lo_abs (X k) ≤ n * 2 * lo_one

theorem IsFaint.of_zero {Y X : ℕ → ℕ} (zero : ∀ k, X k = lo_zero) : IsFaint n Y X := by
  simp only [IsFaint, zero, lo_abs_zero, sum_const_zero, mul_zero, Nat.zero_le]

/-- Zero is as accurate as the computed product of two faint rows. -/
theorem IsFaint.withinUlps {Y X : ℕ → ℕ} {w v : ℕ → ℝ} (h : IsFaint n Y X) (short : n < 64)
    (hY : ∀ k < n, WithinUlps (Y k) (w k) 1) (hX : ∀ k < n, WithinUlps (X k) (v k) 0) :
    WithinUlps lo_zero (∑ k ∈ range n, w k * v k) (n * 2) := fun _ => by
  --> ⊢ |lo_value lo_zero - ∑ k ∈ range n, w k * v k| ≤ ↑(n * 2) * lo_ulp
  have ulp := lo_ulp_pos
  --> ulp : 0 < lo_ulp
  have small := h.trans_lt (Nat.mul_lt_mul_of_pos_right (m := 128) (by omega) (by decide))
  --> small : (∑ k ∈ range n, lo_abs (Y k) + 1) * ∑ k ∈ range n, lo_abs (X k) < 128 * lo_one
  have term (k) (hk : k ∈ range n) :
      |w k * v k| ≤ ((∑ i ∈ range n, lo_abs (Y i) + 1) * lo_abs (X k) : ℕ) * lo_ulp ^ 2 := by
    have one (X : ℕ → ℕ) := single_le_sum (f := (lo_abs <| X ·)) (by simp) hk
    --> one : ∀ (X : ℕ → ℕ), lo_abs (X k) ≤ ∑ x ∈ range n, lo_abs (X x)
    rw [mem_range] at hk
    --> hk : k < n
    have valid := valid_of_sum_lt (small.trans_le' (Nat.le_mul_of_pos_left _ (Nat.succ_pos _))) k hk
    --> valid : X k < lo_invalid
    rw [← (hX k hk).eq valid, abs_mul, abs_value_eq]
    --> ⊢ |w k| * (↑(lo_abs (X k)) * lo_ulp) ≤ ↑((∑ i ∈ range n, lo_abs (Y i) + 1) * lo_abs (X k)) * lo_ulp ^ 2
    obtain zero | pos := (lo_abs (X k)).eq_zero_or_pos
    --> zero : lo_abs (X k) = 0
    · simp [zero]
    --> pos : lo_abs (X k) > 0
    replace valid :=
      valid_of_sum_lt (small.trans' (Nat.le_mul_of_pos_right _ (pos.trans_le (one X)))) k hk
    --> valid : Y k < lo_invalid
    grw [← sub_sub_cancel (lo_value (Y k)) (w k), abs_sub, abs_value_eq, ← one Y, hY k hk valid]
    --> ⊢ (↑(lo_abs (Y k)) * lo_ulp + ↑1 * lo_ulp) * (↑(lo_abs (X k)) * lo_ulp) ≤ ↑((lo_abs (Y k) + 1) * lo_abs (X k)) * lo_ulp ^ 2
    exact le_of_eq (by push_cast; /-> ⊢ (↑(lo_abs (Y k)) * lo_ulp + 1 * lo_ulp) * (↑(lo_abs (X k)) * lo_ulp) = (↑(lo_abs (Y k)) + 1) * ↑(lo_abs (X k)) * lo_ulp ^ 2 -/ ring)
  unfold IsFaint at h
  --> h : (∑ k ∈ range n, lo_abs (Y k) + 1) * ∑ k ∈ range n, lo_abs (X k) ≤ n * 2 * lo_one
  grw [lo_value_zero, zero_sub, abs_neg, abs_sum_le_sum_abs, sum_le_sum term, ← sum_mul,
    ← Nat.cast_sum, ← mul_sum, h, lo_ulp_eq, lo_one]
  --> ⊢ ↑(n * 2 * 72057594037927936) * (2 ^ 56)⁻¹ ^ 2 ≤ ↑(n * 2) * (2 ^ 56)⁻¹
  exact le_of_eq (by push_cast; /-> ⊢ ↑n * 2 * 72057594037927936 * (2 ^ 56)⁻¹ ^ 2 = ↑n * 2 * (2 ^ 56)⁻¹ -/ ring)

/-- **A matrix acts on each row of a table.** The row `y` has its own matrix `A y`, whose norm is at
most `g`. The result `S` may skip faint products. -/
theorem Tracks.dot {Q : ι × ℕ → Prop} {T S : ι × ℕ → ℕ} {x : ι × ℕ → ℝ} (h : Tracks Q T x ε 0)
    {height width : ι → ℕ} {a : ι → ℕ → ℕ → ℕ} {A : ι → ℕ → ℕ → ℝ} {g : ℝ}
    (rounds : ∀ y, P y → Rounds (height y) (width y) (a y) (A y) g) (hg : 0 ≤ g)
    (rows : ∀ y, P y → ∀ k < width y, Q (y, k))
    (eq : ∀ i, S i = fixedSum (width i.1) (fun k => lo_times (a i.1 i.2 k) (T (i.1, k))) ∨
      S i = lo_zero ∧ width i.1 < 64 ∧ IsFaint (width i.1) (a i.1 i.2) fun k => T (i.1, k)) :
    Tracks (fun i : ι × ℕ => P i.1 ∧ i.2 ∈ range (height i.1)) S
      (fun i => ∑ k ∈ range (width i.1), A i.1 i.2 k * x (i.1, k)) (g * ε) (width ·.1 * 2) := by
  obtain ⟨e, he, near⟩ := h
  --> e : ι × ℕ → ℝ;  he : EuclideanLE Q e ε
  --> near : ∀ (i : ι × ℕ), Q i → WithinUlps (T i) (x i + e i) (0 i)
  refine ⟨fun i => ∑ k ∈ range (width i.1), A i.1 i.2 k * e (i.1, k), ?_, fun ⟨y, i⟩ ⟨hy, hi⟩ => ?_⟩
  -- The matrix magnifies the old errors by at most its norm.
  --> ⊢ EuclideanLE … (fun i => ∑ k ∈ range (width i.1), A i.1 i.2 k * e (i.1, k)) (g * ε)
  · have norms := (EuclideanLE.rows_iff (P := P) (t := fun y => range (width y))).1
      (he.mono le_rfl fun i hi _ => ⟨rows _ hi.1 _ (mem_range.1 hi.2), le_rfl⟩)
    --> norms : EuclideanLE P (fun i => √(∑ k ∈ range (width i), e (i, k) ^ 2)) ε
    refine (EuclideanLE.rows_iff (t := fun y => range (height y))).2
      ((norms.const_mul g).mono le_rfl fun y hy _ => ⟨hy, abs_le_abs_of_nonneg (by positivity) ?_⟩)
    --> y : ι;  hy : P y
    --> x✝ : √(∑ k ∈ range (height y), (∑ k_1 ∈ range (width (y, k).1), A (y, k).1 (y, k).2 k_1 * e ((y, k).1, k_1)) ^ 2) ≠ 0
    --> ⊢ √(∑ k ∈ range (height y), (∑ k_1 ∈ range (width (y, k).1), A (y, k).1 (y, k).2 k_1 * e ((y, k).1, k_1)) ^ 2) ≤ g * √(∑ k ∈ range (width y), e (y, k) ^ 2)
    simpa [hg] using Real.sqrt_le_sqrt ((rounds y hy).gain (e ⟨y, ·⟩))
  -- Each term adds two units: one from rounding the matrix, and one from the product.
  --> x✝¹ : ι × ℕ;  y : ι;  i : ℕ;  x✝ : (fun i => P i.1 ∧ i.2 ∈ range (height i.1)) (y, i)
  --> hy : P (y, i).1;  hi : (y, i).2 ∈ range (height (y, i).1)
  --> ⊢ WithinUlps (S (y, i)) (… (y, i) + (fun i => ∑ k ∈ range (width i.1), A i.1 i.2 k * e (i.1, k)) (y, i)) ((fun x => width x.1 * 2) (y, i))
  replace near (k hk) := near _ (rows y hy k hk)
  --> near : ∀ k < width y, WithinUlps (T (y, k)) (x (y, k) + e (y, k)) (0 (y, k))
  have matrix (k hk) : WithinUlps (a y i k) (A y i k) 1 :=
    (rounds y hy).eq i (mem_range.1 hi) k hk ▸ .round _
  obtain same | ⟨same, short, faint⟩ := eq (y, i) <;> simp only [← sum_add_distrib, ← mul_add, same]
  --> same : S (y, i) = fixedSum (width (y, i).1) fun k => lo_times (a (y, i).1 (y, i).2 k) (T ((y, i).1, k))
  --> ⊢ WithinUlps (fixedSum (width y) fun k => lo_times (a y i k) (T (y, k))) (∑ x_1 ∈ range (width y), A y i x_1 * (x (y, x_1) + e (y, x_1))) (width y * 2)
  · exact .sum _ (fun k hk => (matrix k hk).times (near k hk)) le_rfl
  --> same : S (y, i) = lo_zero;  short : width (y, i).1 < 64
  --> faint : IsFaint (width (y, i).1) (a (y, i).1 (y, i).2) fun k => T ((y, i).1, k)
  --> ⊢ WithinUlps lo_zero (∑ x_1 ∈ range (width y), A y i x_1 * (x (y, x_1) + e (y, x_1))) (width y * 2)
  · exact faint.withinUlps short matrix near

end Jellium.Parquet

end

end Jellium.Lower.Parquet.FixedPoint

section Jellium.Lower.Parquet.Winograd

/-!
# Long products in fixed point

Nearly all of the checker's multiplications are in products of long rows. Winograd's identity

  `a x + b y = a b + x y - (a - y) (b - x)`

halves their number, since each of the first two terms on the right belongs to one row alone, and
can be tabulated. The same tables remove the offsets of our fixed point, and test the ranges.

A row consists of *stretches*, each with eight pairs of numbers.

The result is `near_longDot`.
-/

open Finset Numerics
open scoped Shortcuts

noncomputable section

namespace Jellium.Parquet

/-- How we store the left row, so that the differences are positive. -/
def raised (A : ℕ → ℕ) (i : ℕ) : ℕ := lo_raised (A i)

/-- The terms that belong to the stretch `s` of one table alone. -/
def alone (pair : ℕ → ℕ → ℕ) (X : ℕ → ℕ) (s : ℕ) : ℕ :=
  lo_alone (∑ g ∈ range 8, pair (X (lo_at s g 0)) (X (lo_at s g 1)))

/-- The product of the stretches `a` and `b` of two tables. -/
def stretchDot (A X : ℕ → ℕ) (a b : ℕ) : ℕ :=
  let d (g i) := raised A (lo_at a g i) - X (lo_at b g (1 - i))
  lo_join (alone lo_left_pair (raised A) a + alone lo_right_pair X b)
    (∑ g ∈ range 8, lo_high (d g 0) (d g 1)) (∑ g ∈ range 8, lo_low (d g 0) (d g 1))

/-- The same as `shortDot`, for rows that consist of whole stretches. -/
def longDot (A X : ℕ → ℕ) (n left right : ℕ) : ℕ :=
  lo_long n left right <|
    ∑ s ∈ range (lo_stretches n), stretchDot A X (left / 16 + s) (right / 16 + s)

/-- The exact product of two numbers is within `η` of `v`, unless one is out of range. -/
def NearProduct (Y X : ℕ) (v η : ℝ) : Prop :=
  max Y X ≤ 4 * lo_one → |lo_value Y * lo_value X - v| ≤ η

theorem Near.product {X Y : ℕ} {v w η η' : ℝ} (hY : Near Y w η) (hX : Near X v η') :
    NearProduct Y X (w * v) (η * |v| + 2 * η') := fun range =>
  hY.abs_mul_sub_le hX (max_lt_iff.1 (range.trans_lt (by decide)))
    (abs_value_le (max_le_iff.1 range).1)

theorem le_padded (n : ℕ) : n ≤ lo_padded n := by grind [lo_padded, lo_stretches]

@[gcongr] theorem lo_padded_mono {m n : ℕ} (h : m ≤ n) : lo_padded m ≤ lo_padded n := by
  grind [lo_padded, lo_stretches]

theorem sum_range_blocks (f : ℕ → ℝ) (m n : ℕ) :
    ∑ k ∈ range (m * n), f k = ∑ s ∈ range n, ∑ k ∈ range m, f (m * s + k) := by
  induction n <;> simp [*, mul_add, sum_range_add]

variable {A X : ℕ → ℕ} {v η : ℕ → ℝ} {a b n left right : ℕ}

theorem ulp_mul_raised_sub (h : b ≤ 4 * lo_one) (a : ℕ) :
    lo_ulp * (lo_raised a - b : ℕ) = 4 + lo_value a - lo_value b := by
  rw [lo_raised, Nat.cast_sub (h.trans le_self_add), lo_value, lo_value, lo_ulp_eq, lo_one]
  --> ⊢ (2 ^ 56)⁻¹ * (↑(4 * 72057594037927936 + a) - ↑b) = 4 + (↑a * (2 ^ 56)⁻¹ - 2) - (↑b * (2 ^ 56)⁻¹ - 2)
  push_cast
  --> ⊢ (2 ^ 56)⁻¹ * (288230376151711744 + ↑a - ↑b) = 4 + (↑a * (2 ^ 56)⁻¹ - 2) - (↑b * (2 ^ 56)⁻¹ - 2)
  ring

/-- What we lose by leaving out the lowest limbs. -/
theorem mul_sub_limbs_mem (a b : ℕ) :
    lo_ulp * a * (lo_ulp * b) - lo_ulp * (lo_high a b + lo_low a b / lo_limb) ∈
      Set.Icc 0 lo_ulp := by
  have := mul_by_limbs a b
  --> this : lo_high a b * lo_one + lo_low a b * lo_limb ≤ a * b ∧ a * b + 1 ≤ (lo_high a b + 1) * lo_one + lo_low a b * lo_limb
  rify [Set.mem_Icc, lo_ulp_eq, lo_one, lo_limb] at this ⊢
  --> this : ↑(lo_high a b) * 72057594037927936 + ↑(lo_low a b) * 268435456 ≤ ↑a * ↑b ∧ ↑a * ↑b + 1 ≤ (↑(lo_high a b) + 1) * 72057594037927936 + ↑(lo_low a b) * 268435456
  --> ⊢ 0 ≤ (2 ^ 56)⁻¹ * ↑a * ((2 ^ 56)⁻¹ * ↑b) - (2 ^ 56)⁻¹ * (↑(lo_high a b) + ↑(lo_low a b) / 268435456) ∧ (2 ^ 56)⁻¹ * ↑a * ((2 ^ 56)⁻¹ * ↑b) - (2 ^ 56)⁻¹ * (↑(lo_high a b) + ↑(lo_low a b) / 268435456) ≤ (2 ^ 56)⁻¹
  constructor <;> linarith [this.1, this.2]

theorem sub_div_limb_mem (a : ℕ) : (a / lo_limb : ℝ) - (a / lo_limb : ℕ) ∈ Set.Icc (0 : ℝ) 1 := by
  rw [← Nat.floor_div_eq_div (K := ℝ)]
  --> ⊢ ↑a / ↑lo_limb - ↑⌊↑a / ↑lo_limb⌋₊ ∈ Set.Icc 0 1
  exact ⟨Nat.zero_le_self_sub_floor (by positivity), (Nat.self_sub_floor_lt_one _).le⟩

/-- A valid term of one row alone is at most two units below the exact product of its pair. -/
theorem of_pair_lt (valid : lo_pair a b < lo_invalid) :
    (2 * lo_one ≤ min a b ∧ max a b ≤ 6 * lo_one) ∧
    lo_ulp * a * (lo_ulp * b) - lo_ulp * lo_pair a b ∈ Set.Icc 0 (2 * lo_ulp) := by
  have range := by_contra fun out => valid.ne (ite_eq_right out)
  --> range : 2 * lo_one ≤ min a b ∧ max a b ≤ 6 * lo_one
  obtain ⟨⟨_, _⟩, _, _⟩ := mul_sub_limbs_mem a b, sub_div_limb_mem (lo_low a b)
  --> left✝¹ : 0 ≤ lo_ulp * ↑a * (lo_ulp * ↑b) - lo_ulp * (↑(lo_high a b) + ↑(lo_low a b) / ↑lo_limb)
  --> right✝¹ : lo_ulp * ↑a * (lo_ulp * ↑b) - lo_ulp * (↑(lo_high a b) + ↑(lo_low a b) / ↑lo_limb) ≤ lo_ulp
  --> left✝ : 0 ≤ ↑(lo_low a b) / ↑lo_limb - ↑(lo_low a b / lo_limb)
  --> right✝ : ↑(lo_low a b) / ↑lo_limb - ↑(lo_low a b / lo_limb) ≤ 1
  rw [lo_pair, ite_eq_left range, Nat.cast_add]
  --> ⊢ … ∧ lo_ulp * ↑a * (lo_ulp * ↑b) - lo_ulp * (↑(lo_high a b) + ↑(lo_low a b / lo_limb)) ∈ Set.Icc 0 (2 * lo_ulp)
  rw [lo_ulp_eq] at *
  --> left✝¹ : 0 ≤ (2 ^ 56)⁻¹ * ↑a * ((2 ^ 56)⁻¹ * ↑b) - (2 ^ 56)⁻¹ * (↑(lo_high a b) + ↑(lo_low a b) / ↑lo_limb)
  --> right✝¹ : (2 ^ 56)⁻¹ * ↑a * ((2 ^ 56)⁻¹ * ↑b) - (2 ^ 56)⁻¹ * (↑(lo_high a b) + ↑(lo_low a b) / ↑lo_limb) ≤ (2 ^ 56)⁻¹
  --> ⊢ … ∧ (2 ^ 56)⁻¹ * ↑a * ((2 ^ 56)⁻¹ * ↑b) - (2 ^ 56)⁻¹ * … ∈ Set.Icc 0 (2 * (2 ^ 56)⁻¹)
  exact ⟨range, by linarith, by linarith⟩

/-- **Winograd's identity** for one pair from each row. Every factor carries the offset `4`, which
leaves a constant `16`. The `1.5` centres the rounding errors. -/
theorem abs_pair_sub_le (h : ∀ k < 2, NearProduct (A k) (X k) (v k) (η k)) :
    letI first := lo_left_pair (lo_raised (A 0)) (lo_raised (A 1))
    letI second := lo_right_pair (X 0) (X 1)
    letI a := lo_raised (A 0) - X 1
    letI b := lo_raised (A 1) - X 0
    first < lo_invalid → second < lo_invalid →
    lo_low a b ≤ 16 * lo_one ∧
    |lo_ulp * (first + second - lo_high a b - lo_low a b / lo_limb + 1.5) - 16 -
        ∑ k ∈ range 2, v k| ≤
      ∑ k ∈ range 2, η k + 2.5 * lo_ulp := by
  rw [lo_left_pair, lo_right_pair]
  --> ⊢ lo_pair (lo_raised (A 0) - lo_zero) (lo_raised (A 1) - lo_zero) < lo_invalid → lo_pair (lo_raised lo_zero - X 1) (lo_raised lo_zero - X 0) < lo_invalid → … ∧ |lo_ulp * (↑(lo_pair (lo_raised (A 0) - lo_zero) (lo_raised (A 1) - lo_zero)) + ↑(lo_pair (lo_raised lo_zero - X 1) (lo_raised lo_zero - X 0)) - … - … + 1.5) - 16 - ∑ k ∈ range 2, v k| ≤ ∑ k ∈ range 2, η k + 2.5 * lo_ulp
  intro first second
  --> first : lo_pair (lo_raised (A 0) - lo_zero) (lo_raised (A 1) - lo_zero) < lo_invalid
  --> second : lo_pair (lo_raised lo_zero - X 1) (lo_raised lo_zero - X 0) < lo_invalid
  obtain ⟨⟨hA, first⟩, hX, second⟩ := of_pair_lt first, of_pair_lt second
  --> hA : 2 * lo_one ≤ min (lo_raised (A 0) - lo_zero) (lo_raised (A 1) - lo_zero) ∧ max (lo_raised (A 0) - lo_zero) (lo_raised (A 1) - lo_zero) ≤ 6 * lo_one
  --> first : lo_ulp * ↑(lo_raised (A 0) - lo_zero) * (lo_ulp * ↑(lo_raised (A 1) - lo_zero)) - lo_ulp * ↑(lo_pair (lo_raised (A 0) - lo_zero) (lo_raised (A 1) - lo_zero)) ∈ Set.Icc 0 (2 * lo_ulp)
  --> hX : 2 * lo_one ≤ min (lo_raised lo_zero - X 1) (lo_raised lo_zero - X 0) ∧ max (lo_raised lo_zero - X 1) (lo_raised lo_zero - X 0) ≤ 6 * lo_one
  --> second : lo_ulp * ↑(lo_raised lo_zero - X 1) * (lo_ulp * ↑(lo_raised lo_zero - X 0)) - lo_ulp * ↑(lo_pair (lo_raised lo_zero - X 1) (lo_raised lo_zero - X 0)) ∈ Set.Icc 0 (2 * lo_ulp)
  have cross := mul_sub_limbs_mem (lo_raised (A 0) - X 1) (lo_raised (A 1) - X 0)
  --> cross : lo_ulp * ↑(lo_raised (A 0) - X 1) * (lo_ulp * ↑(lo_raised (A 1) - X 0)) - lo_ulp * (↑(lo_high (lo_raised (A 0) - X 1) (lo_raised (A 1) - X 0)) + ↑(lo_low (lo_raised (A 0) - X 1) (lo_raised (A 1) - X 0)) / ↑lo_limb) ∈ Set.Icc 0 lo_ulp
  have units : lo_zero = 2 * lo_one ∧ 0 < lo_one := by decide
  simp only [lo_raised] at hA hX
  --> hA : 2 * lo_one ≤ min (4 * lo_one + A 0 - lo_zero) (4 * lo_one + A 1 - lo_zero) ∧ max (4 * lo_one + A 0 - lo_zero) (4 * lo_one + A 1 - lo_zero) ≤ 6 * lo_one
  --> hX : 2 * lo_one ≤ min (4 * lo_one + lo_zero - X 1) (4 * lo_one + lo_zero - X 0) ∧ max (4 * lo_one + lo_zero - X 1) (4 * lo_one + lo_zero - X 0) ≤ 6 * lo_one
  obtain ⟨⟨_, _⟩, _, _⟩ := abs_le.1 (h 0 two_pos (by lia)), abs_le.1 (h 1 one_lt_two (by lia))
  --> left✝¹ : -η 0 ≤ lo_value (A 0) * lo_value (X 0) - v 0
  --> right✝¹ : lo_value (A 0) * lo_value (X 0) - v 0 ≤ η 0
  --> left✝ : -η 1 ≤ lo_value (A 1) * lo_value (X 1) - v 1
  --> right✝ : lo_value (A 1) * lo_value (X 1) - v 1 ≤ η 1
  rw [ulp_mul_raised_sub (by lia), ulp_mul_raised_sub (by lia)] at first second cross
  --> first : (4 + lo_value (A 0) - lo_value lo_zero) * (4 + lo_value (A 1) - lo_value lo_zero) - … ∈ Set.Icc 0 (2 * lo_ulp)
  --> second : (4 + lo_value lo_zero - lo_value (X 1)) * (4 + lo_value lo_zero - lo_value (X 0)) - … ∈ Set.Icc 0 (2 * lo_ulp)
  --> cross : (4 + lo_value (A 0) - lo_value (X 1)) * (4 + lo_value (A 1) - lo_value (X 0)) - … ∈ Set.Icc 0 lo_ulp
  rw [lo_value_zero] at first second
  --> first : (4 + lo_value (A 0) - 0) * (4 + lo_value (A 1) - 0) - … ∈ Set.Icc 0 (2 * lo_ulp)
  --> second : (4 + 0 - lo_value (X 1)) * (4 + 0 - lo_value (X 0)) - … ∈ Set.Icc 0 (2 * lo_ulp)
  simp only [sum_range_succ, sum_range_zero]
  --> ⊢ … ∧ |… - (0 + v 0 + v 1)| ≤ 0 + η 0 + η 1 + 2.5 * lo_ulp
  refine ⟨lo_low_le (by rw [lo_raised, lo_raised]; lia), abs_le.2 ⟨?_, ?_⟩⟩ <;>
    linarith [first.1, first.2, second.1, second.2, cross.1, cross.2]

/-- `lo_join` combines the totals of a stretch as in Winograd's identity, and removes the constants
of its eight pairs. -/
theorem of_join_lt {high low : ℕ} :
    letI x := lo_join (lo_alone a + lo_alone b) high low
    x < lo_invalid → max a b < lo_invalid ∧
      (low ≤ 128 * lo_one →
        |lo_value x - (lo_ulp * (a + b - high - low / lo_limb + 12) - 128)| ≤ lo_ulp) := by
  generalize eq : lo_join _ high low = x
  --> x : ℕ;  eq : lo_join (lo_alone a + lo_alone b) high low = x
  --> ⊢ x < lo_invalid → max a b < lo_invalid ∧ (low ≤ 128 * lo_one → |lo_value x - …| ≤ lo_ulp)
  intro valid
  --> valid : x < lo_invalid
  have close : max a b < lo_invalid ∧
      (low ≤ 128 * lo_one →
        lo_limb * (126 * lo_one + x + high) + low ≤ lo_limb * (12 + a + b) ∧
        lo_limb * (11 + a + b) ≤ lo_limb * (126 * lo_one + x + high) + low) := by
    rw [lo_join, lo_alone, lo_alone] at eq
    unfold lo_invalid lo_one lo_limb at *
    --> valid : x < 18374686479671623680
    --> ⊢ max a b < 18374686479671623680 ∧ (low ≤ 128 * 72057594037927936 → 268435456 * (126 * 72057594037927936 + x + high) + low ≤ 268435456 * (12 + a + b) ∧ 268435456 * (11 + a + b) ≤ 268435456 * (126 * 72057594037927936 + x + high) + low)
    lia
  refine close.imp_right fun close le => ?_
  --> close : low ≤ 128 * lo_one → …;  le : low ≤ 128 * lo_one
  --> ⊢ |lo_value x - (lo_ulp * (↑a + ↑b - ↑high - ↑low / ↑lo_limb + 12) - 128)| ≤ lo_ulp
  replace close := close le
  --> close : lo_limb * (126 * lo_one + x + high) + low ≤ lo_limb * (12 + a + b) ∧ lo_limb * (11 + a + b) ≤ lo_limb * (126 * lo_one + x + high) + low
  rify [lo_value, lo_ulp_eq, lo_one, lo_limb, abs_le] at close ⊢
  --> close : 268435456 * (126 * 72057594037927936 + ↑x + ↑high) + ↑low ≤ 268435456 * (12 + ↑a + ↑b) ∧ 268435456 * (11 + ↑a + ↑b) ≤ 268435456 * (126 * 72057594037927936 + ↑x + ↑high) + ↑low
  --> ⊢ -(2 ^ 56)⁻¹ ≤ ↑x * (2 ^ 56)⁻¹ - 2 - ((2 ^ 56)⁻¹ * (↑a + ↑b - ↑high - ↑low / 268435456 + 12) - 128) ∧ ↑x * (2 ^ 56)⁻¹ - 2 - ((2 ^ 56)⁻¹ * (↑a + ↑b - ↑high - ↑low / 268435456 + 12) - 128) ≤ (2 ^ 56)⁻¹
  constructor <;> linarith [close.1, close.2]

/-- The product of two stretches adds 32 units in the last place to the errors of its terms. -/
theorem near_stretch (h : ∀ k < 16, NearProduct (A (16 * a + k)) (X (16 * b + k)) (v k) (η k)) :
    Near (stretchDot A X a b) (∑ k ∈ range (2 * 8), v k)
      (∑ k ∈ range (2 * 8), η k + 32 * lo_ulp) := by
  have place (s g k) (_ : g ∈ range 8) (_ : k < 2) : lo_at s g k = 16 * s + (2 * g + k) := by
    grind [lo_at, lo_back]
  simp +contextual only [stretchDot, alone, raised, place, Nat.reduceSub, Nat.reduceLT,
    sum_range_blocks]
  intro valid
  obtain ⟨both, close⟩ := of_join_lt valid
  --> both : max (∑ x ∈ range 8, lo_left_pair (lo_raised (A (16 * a + (2 * x + 0)))) (lo_raised (A (16 * a + (2 * x + 1))))) (∑ x ∈ range 8, lo_right_pair (X (16 * b + (2 * x + 0))) (X (16 * b + (2 * x + 1)))) < lo_invalid
  --> ⊢ (long)
  have each {f : ℕ → ℕ} (h : ∑ g ∈ range 8, f g < lo_invalid) (g) (hg : g ∈ range 8) :=
    (single_le_sum (by simp) hg).trans_lt h
  --> each : ∀ {f : ℕ → ℕ}, ∑ g ∈ range 8, f g < lo_invalid → ∀ g ∈ range 8, f g < lo_invalid  ⊢ (long)
  obtain ⟨first, second⟩ := (max_lt_iff.1 both).imp each each
  --> first : ∀ g ∈ range 8, lo_left_pair (lo_raised (A (16 * a + (2 * g + 0)))) (lo_raised (A (16 * a + (2 * g + 1)))) < lo_invalid
  --> second : ∀ g ∈ range 8, lo_right_pair (X (16 * b + (2 * g + 0))) (X (16 * b + (2 * g + 1))) < lo_invalid
  --> ⊢ (long)
  have pairs (g) (hg : g ∈ range 8) := abs_pair_sub_le
    (fun k _ => h (2 * g + k) (by have := mem_range.1 hg; omega)) (first g hg) (second g hg)
  have total := (abs_sum_le_sum_abs ..).trans (sum_le_sum (pairs · · |>.2))
  replace close := close ((sum_le_sum (pairs · · |>.1)).trans (by decide))
  simp only [sum_add_distrib, sum_sub_distrib, ← mul_sum, ← sum_div, sum_const, card_range,
    nsmul_eq_mul, Nat.cast_sum, Nat.cast_ofNat, abs_le] at total close ⊢
  constructor <;> linarith only [total.1, total.2, close.1, close.2, lo_ulp_pos]

/-- From stretches to long rows. A method `dot` needs each term to be `Good`, and adds the error `ε`
for each stretch. The terms that are only padding must be zero. -/
theorem near_long {dot : ℕ → ℕ → ℕ} {Good : ℕ → ℕ → ℝ → ℝ → Prop} {ε : ℝ}
    (stretch : ∀ {a b} {v η : ℕ → ℝ}, (∀ k < 16, Good (16 * a + k) (16 * b + k) (v k) (η k)) →
      Near (dot a b) (∑ k ∈ range 16, v k) (∑ k ∈ range 16, η k + ε))
    (h : ∀ k < n, Good (left + k) (right + k) (v k) (η k))
    (zero : ∀ k < lo_padded n, n ≤ k → Good (left + k) (right + k) 0 0) :
    Near (lo_long n left right (∑ s ∈ range (lo_stretches n), dot (left / 16 + s) (right / 16 + s)))
      (∑ k ∈ range n, v k) (∑ k ∈ range n, η k + lo_stretches n * ε) := by
  have all (k) (hk : k < lo_padded n) : Good (left + k) (right + k)
      (if k ∈ range n then v k else 0) (if k ∈ range n then η k else 0) := by grind
  unfold lo_long
  --> ⊢ Near (if left % 16 = 0 ∧ right % 16 = 0 then lo_sum (lo_stretches n) … else lo_invalid) (∑ k ∈ range n, v k) …
  split_ifs with aligned
  swap
  --> aligned : ¬(left % 16 = 0 ∧ right % 16 = 0)
  --> ⊢ Near lo_invalid (∑ k ∈ range n, v k) (∑ k ∈ range n, η k + ↑(lo_stretches n) * ε)
  · exact (absurd · (lt_irrefl _))
  --> aligned : left % 16 = 0 ∧ right % 16 = 0  ⊢ Near (lo_sum (lo_stretches n) …) (∑ k ∈ range n, v k) …
  obtain ⟨⟨a, rfl⟩, b, rfl⟩ := aligned.imp Nat.dvd_of_mod_eq_zero Nat.dvd_of_mod_eq_zero
  --> a b : ℕ;  h : ∀ k < n, Good (16 * a + k) (16 * b + k) (v k) (η k)
  --> zero : ∀ k < lo_padded n, n ≤ k → Good (16 * a + k) (16 * b + k) 0 0
  --> all : ∀ k < lo_padded n, Good (16 * a + k) (16 * b + k) (if k ∈ range n then v k else 0) (if k ∈ range n then η k else 0)
  --> aligned : 16 * a % 16 = 0 ∧ 16 * b % 16 = 0
  --> ⊢ Near (lo_sum (lo_stretches n) (∑ s ∈ range (lo_stretches n), dot (16 * a / 16 + s) (16 * b / 16 + s))) (∑ k ∈ range n, v k) …
  have sum := Near.sum (n := lo_stretches n) fun s _ => @stretch (a + s) (b + s) _ _ fun k _ => by
    --> s : ℕ;  x✝¹ : s < lo_stretches n;  k : ℕ;  x✝ : k < 16
    --> ⊢ Good (16 * (a + s) + k) (16 * (b + s) + k) (?m.238 s k) (?m.240 s k)
    rw [mul_add, mul_add, add_assoc, add_assoc]; /-> ⊢ Good (16 * a + (16 * s + k)) (16 * b + (16 * s + k)) (?m.238 s k) (?m.240 s k) -/ exact all _ (by grind [lo_padded])
  --> sum : Near (fixedSum (lo_stretches n) fun s => dot (a + s) (b + s)) (∑ k ∈ range (lo_stretches n), ∑ k_1 ∈ range 16, if 16 * k + k_1 ∈ range n then v (16 * k + k_1) else 0) (∑ k ∈ range (lo_stretches n), ((∑ k_1 ∈ range 16, if 16 * k + k_1 ∈ range n then η (16 * k + k_1) else 0) + ε))
  rw [sum_add_distrib, ← sum_range_blocks (fun k => if k ∈ range n then v k else 0) 16,
    ← sum_range_blocks (fun k => if k ∈ range n then η k else 0) 16, ← lo_padded] at sum
  --> sum : Near … (∑ k ∈ range (lo_padded n), if k ∈ range n then v k else 0) ((∑ k ∈ range (lo_padded n), if k ∈ range n then η k else 0) + ∑ x ∈ range (lo_stretches n), ε)
  simpa [-mem_range, le_padded, fixedSum] using sum

/-- **The product of two long rows** errs by two units for each term, even for the padding. -/
theorem near_longDot (h : ∀ k < n, NearProduct (A (left + k)) (X (right + k)) (v k) (η k))
    (zero : ∀ k < lo_padded n, n ≤ k → X (right + k) = lo_zero) :
    Near (longDot A X n left right) (∑ k ∈ range n, v k)
      (∑ k ∈ range n, η k + lo_stretches n * (32 * lo_ulp)) :=
  near_long (Good := fun i k => NearProduct (A i) (X k)) near_stretch h
    (by simp +contextual [NearProduct, zero])

end Jellium.Parquet

end

end Jellium.Lower.Parquet.Winograd

section Jellium.Lower.Parquet.Slots

/-!
# The layout of the tables

The large tables are ragged, with six indices. The checker verifies that it can recover these from
every address, so we needn't know how it does that. The *shapes* `0` to `9` belong to the stages of
a rotation. In the others, the indices have these meanings, where `m` is a helicity.

| shape | content             | `h`       | `u`  | `v`  | `j`  | `r`     | entry   |
|-------|---------------------|-----------|------|------|------|---------|---------|
| `10`  | small matrices      | kind      | `a`  | `b`  |      | row     | column  |
| `11`  | a kernel            | `n₁ + n₂` | `l₁` | `l₂` | `n₁` | partner | `n₀`    |
| `12`  | a kernel at a node  | `n₁ + n₂` | `l₁` | `l₂` |      | `n₁`    | partner |
| `13`  | columns of factors  | `m`       | `n₂` | `l₂` |      |         | factor  |
| `14`  | the weight          | `m`       | `n₁` | `l₁` |      |         | column  |
| `15`  | angular parts       | `m`       | `l₁` | `l₂` |      |         | `n`     |
| `16`  | multipoles          | `l₁ + l₂` |      |      |      | `n`     | `l / 2` |
| `17`  | a tail              | `m`       | `l₁` | `l₂` |      | `n₁`    | `n₂`    |
| `18`  | radial parts        | `n₂`      | `l₁` | `l₂` |      | `n₁`    | `n`     |
| `19`  | a kernel's matrices | `n₁ + n₂` | `l₁` | `l₂` |      | `n₁`    | `m`     |

Here `n` numbers the terms in the product of two radial functions (`radial_mul_radial`). The rows of
the shapes `14`, `15` and `18` are long, so they are padded to whole stretches.

A table consists of *boxes* `h`, `u`, `v`, and a box has *copies* `j` of a matrix with the rows `r`.
A *partner* numbers the angular momenta `l₀` that can couple to `l₁` and `l₂`. `Layout.py` computes
the addresses, and our main result about them is `IsLaidOut.decode`.
-/

open Finset Numerics Jellium.Oscillator
open scoped Shortcuts

noncomputable section

namespace Jellium.Parquet

/-- The assertions about the layout. -/
structure IsLaidOut : Prop where
  /-- Each place in the list of a helicity holds one of its subshells. -/
  listed : ∀ m < lo_order + 1, ∀ a < lo_below m (lo_top + 1),
    m ≤ lo_l m a ∧ lo_n m a + lo_l m a ≤ lo_order ∧ lo_position m (lo_n m a) (lo_l m a) = a
  /-- Each subshell has a place in that list, and those of low degree come first. -/
  placed : ∀ m < lo_order + 1, ∀ limit < lo_top + 2, ∀ l < lo_order + 1, ∀ n < lo_kept limit l,
    l < m ∨ lo_position m n l < lo_below m limit ∧
      lo_n m (lo_position m n l) = n ∧ lo_l m (lo_position m n l) = l
  /-- The constants in our error bounds hold for these orders. -/
  order_mem : 3 ≤ lo_order ∧ lo_order ≤ 49
  /-- An address in the small matrices fits into 24 bits. -/
  matrices_le : lo_size 10 ≤ 0x1000000
  /-- Every address leads back to its six indices. -/
  decodes : ∀ b < lo_boxes,
    lo_boxes_decode (b % lo_side) (b / lo_side % lo_side) (b / lo_side / lo_side) = 1

/-- The row `r` in the copy `j` of the box `h`, `u`, `v`. -/
@[ext] structure Row where
  (h u v j r : ℕ)

/-- An entry of a row. -/
abbrev Slot := Row × ℕ

/-- Where a row begins in a table of shape `s`. -/
abbrev Row.start (s : ℕ) (y : Row) : ℕ := lo_row s y.h y.u y.v y.j y.r

/-- The address of a slot. -/
abbrev address (s : ℕ) (x : Slot) : ℕ := x.1.start s + x.2

/-- The slot at an address. -/
def slotAt (s i : ℕ) : Slot :=
  let x := lo_slot s i
  (⟨lo_h x, lo_u x, lo_v x, lo_j x, lo_r x⟩, lo_k x)

/-- A table of shape `s` that was filled with `T`. -/
def filled (s : ℕ) (T : Slot → ℕ) (i : ℕ) : ℕ := T (slotAt s i)

/-- What we read at the address of a slot, in a table that was filled with `T`. -/
abbrev stored (s : ℕ) (T : Slot → ℕ) (x : Slot) : ℕ := filled s T (address s x)

/-- Several tables of the shape `s`, one after the other. -/
def stacked (s : ℕ) (T : ℕ → Slot → ℕ) (i : ℕ) : ℕ := filled s (T (i / lo_size s)) (i % lo_size s)

/-- The slots that we use in a table of shape `s`. -/
def Holds (s : ℕ) : Slot → Prop := fun (⟨h, u, v, j, r⟩, k) =>
  if s < 10 then j + h + (u + v + 1) / 2 ≤ lo_order ∧ r < lo_rows s h u v ∧ k < lo_length s h u v
  else if s = 11 then j ≤ h ∧ r ≤ min u v ∧ h + max u v + r + k ≤ lo_order
  else j = 0 ∧ match s with
    | 10 => h ≤ 6 ∧ max u v ≤ 2 * lo_order ∧ max r k < lo_width h u v
    | 12 => r ≤ h ∧ k ≤ min u v ∧ h + max u v + k ≤ lo_order
    | 13 => r = 0 ∧ (h ≤ v ∧ u + v ≤ lo_order) ∧ k < 2
    | 14 => r = 0 ∧ (h ≤ v ∧ u + v ≤ lo_order) ∧
      k < lo_padded (lo_below h (lo_top + 1) - lo_corner (lo_position h u v))
    | 15 => r = 0 ∧ (h ≤ u ∧ u ≤ v ∧ v ≤ lo_order) ∧ k < lo_padded (lo_top + 1 - (u + v))
    | 16 => (u = 0 ∧ v = 0) ∧ r + h ≤ lo_top ∧ 2 * k ≤ h
    | 17 => (h ≤ u ∧ u ≤ v ∧ (u + v) % 2 = 0) ∧ r + u ≤ lo_order ∧ k + v ≤ lo_order
    | 18 => (u ≤ v ∧ r + u ≤ lo_order ∧ h + v ≤ lo_order) ∧ k < lo_padded (lo_order + 1 - u + h)
    | 19 => r ≤ h ∧ k ≤ min u v ∧ h + max u v ≤ lo_order
    | _ => False

/-- `σ` gives each index that satisfies `P` a slot of its own, in a table of shape `s`. -/
structure Embeds {ι : Type} (s : ℕ) (P : ι → Prop) (σ : ι → Slot) : Prop where
  holds i : P i → Holds s (σ i)
  inj i j : P i → P j → σ i = σ j → i = j

theorem embeds_id (s : ℕ) : Embeds s (Holds s) id := ⟨fun _ => id, fun _ _ _ _ => id⟩

/-- The subshell number `k` of the helicity `m`. They are listed roughly by their degree. -/
abbrev subshellAt (m k : ℕ) : Subshell := (lo_n m k, lo_l m k)

variable {ι : Type} {P : ι → Prop} {σ : ι → Slot} {s m k limit n : ℕ} {x : Slot} {b : Subshell}
  {T : Slot → ℕ} {z : Slot → ℝ} {ε : ℝ}

theorem mul_add_div_mod (t : ℕ) (h : k < n) : (t * n + k) / n = t ∧ (t * n + k) % n = k :=
  (Nat.div_mod_unique h.pos).2 ⟨by ring, h⟩

theorem stacked_eq (T : ℕ → Slot → ℕ) (t : ℕ) (h : k < lo_size s) :
    stacked s T (t * lo_size s + k) = T t (slotAt s k) := by
  simp only [stacked, filled, mul_add_div_mod t h]

theorem lt_lo_kept : n < lo_kept limit k ↔ n + k ≤ lo_order ∧ 2 * n + k < limit := by
  unfold lo_kept lo_radials
  --> ⊢ n < min (lo_order + 1 - k) ((limit + 1 - k) / 2) ↔ n + k ≤ lo_order ∧ 2 * n + k < limit
  omega

theorem lo_below_mono {m' limit' : ℕ} (h : m' ≤ m ∧ limit ≤ limit' := by omega) :
    lo_below m limit ≤ lo_below m' limit' :=
  sum_le_sum fun _ _ => by unfold lo_kept lo_radials; /-> ⊢ min (lo_order + 1 - (m + x✝¹)) (((limit + 3) / 4 * 4 + 1 - (m + x✝¹)) / 2) ≤ min (lo_order + 1 - (m' + x✝¹)) (((limit' + 3) / 4 * 4 + 1 - (m' + x✝¹)) / 2) -/ grw [h.1, h.2]

namespace IsLaidOut

variable (H : IsLaidOut)
include H

theorem top_le : lo_top = 2 * lo_order ∧ 3 ≤ lo_order ∧ lo_order ≤ 49 := ⟨rfl, H.order_mem⟩

theorem boxes_decode {h u v : ℕ} (lt : h < lo_side ∧ u < lo_side ∧ v < lo_side) :
    lo_boxes_decode h u v = 1 := by
  have step {a b n} (ha : a < n) (hb : b < lo_side) : a * lo_side + b < n * lo_side := by nlinarith
  simpa only [mul_add_div_mod _ lt.1, mul_add_div_mod _ lt.2.1] using
    H.decodes _ ((step (step lt.2.2 lt.2.1) lt.1).trans_eq (pow_three' _).symm)

/-- The boxes have room for the slots that we use. -/
theorem fits {h u v j r : ℕ} (hx : Holds s (⟨h, u, v, j, r⟩, k)) :
    (h < lo_side ∧ u < lo_side ∧ v < lo_side) ∧ s < 20 ∧ j < lo_extent 0 s h u v ∧
    r < lo_extent 1 s h u v ∧ k < lo_extent 2 s h u v := by
  have := H.top_le
  --> this : lo_top = 2 * lo_order ∧ 3 ≤ lo_order ∧ lo_order ≤ 49
  simp only [Holds] at hx
  split_ifs at hx with stage kernel
  --> stage : s < 10;  hx : j + h + (u + v + 1) / 2 ≤ lo_order ∧ r < lo_rows s h u v ∧ k < lo_length s h u v
  · simp [lo_extent, lo_pick, stage, lo_copies, lo_side]
    --> ⊢ (h ≤ lo_top ∧ u ≤ lo_top ∧ v ≤ lo_top) ∧ s < 20 ∧ j < lo_order + 1 - h - (u + v + 1) / 2 ∧ r < lo_rows s h u v ∧ k < lo_length s h u v
    omega
  --> stage : ¬s < 10;  kernel : s = 11;  hx : j ≤ h ∧ r ≤ min u v ∧ h + max u v + r + k ≤ lo_order
  · simp [lo_extent, lo_pick, kernel, lo_partners, lo_room, lo_side]
    --> ⊢ (h ≤ lo_top ∧ u ≤ lo_top ∧ v ≤ lo_top) ∧ j ≤ h ∧ ((r ≤ u ∧ r ≤ v) ∧ r < lo_order + 1 - h - max u v) ∧ k < lo_order + 1 - h - max u v
    omega
  --> stage : ¬s < 10;  kernel : ¬s = 11
  · split at hx <;> simp [lo_extent, lo_pick, hx, lo_partners, lo_room, lo_side] <;> lia

/-- Each slot has its own address within the table. -/
theorem decode (hx : Holds s x) : address s x < lo_size s ∧ slotAt s (address s x) = x := by
  obtain ⟨⟨h, u, v, j, r⟩, k⟩ := x
  --> k h u v j r : ℕ;  hx : Holds s ({ h := h, u := u, v := v, j := j, r := r }, k)
  --> ⊢ address s ({ h := h, u := u, v := v, j := j, r := r }, k) < lo_size s ∧ slotAt s (address s ({ h := h, u := u, v := v, j := j, r := r }, k)) = ({ h := h, u := u, v := v, j := j, r := r }, k)
  suffices lo_decodes s h u v j r k = 1 by simpa [lo_decodes, slotAt, and_assoc] using this
  apply (ite_ne_right_iff.1 ((H.boxes_decode (H.fits hx).1).trans_ne one_ne_zero)).1 <;>
    simp only [H.fits hx, lo_shapes]

theorem stored_eq (hx : Holds s x) : stored s T x = T x := congrArg T (H.decode hx).2

theorem indices {h u v j r : ℕ} (hx : Holds s (⟨h, u, v, j, r⟩, k)) :
    letI x := lo_slot s (lo_row s h u v j r + k)
    (lo_h x = h ∧ lo_u x = u ∧ lo_v x = v ∧ lo_j x = j ∧ lo_r x = r) ∧ lo_k x = k := by
  simpa only [slotAt, Prod.mk.injEq, Row.mk.injEq] using (H.decode hx).2

theorem fixed_matrix_eq {kind a b i : ℕ} (h : Holds 10 (⟨kind, a, b, 0, i⟩, k)) :
    lo_fixed_matrix (lo_row 10 kind a b 0 i + k) = lo_round (lo_matrix kind a b i k) := by
  simp only [lo_fixed_matrix, H.indices h]

/-- Gaunt's coefficients are among the small matrices, with their transposes. -/
theorem fixed_gaunt {l₁ l₂ : ℕ} (h : max k m ≤ l₁ ∧ l₁ ≤ l₂ ∧ l₂ ≤ lo_order) :
    letI G := lo_round (gaunt (thirdDegree l₁ l₂ k) l₁ l₂ 0 m m)
    lo_fixed_matrix (lo_row 10 5 l₁ l₂ 0 m + k) = G ∧
    lo_fixed_matrix (lo_row 10 6 l₁ l₂ 0 k + m) = G := by
  rw [← lo_gaunt_eq (by grind)]
  --> ⊢ … = lo_round (lo_gaunt l₁ l₂ k m) ∧ … = lo_round (lo_gaunt l₁ l₂ k m)
  constructor <;> exact H.fixed_matrix_eq (by simp [Holds, lo_width, h]; omega)

theorem address_inj (e : Embeds s P σ) (i j : ι) (hi : P i) (hj : P j)
    (same : address s (σ i) = address s (σ j)) : i = j :=
  e.inj i j hi hj (by rw [← (H.decode (e.holds i hi)).2, same, (H.decode (e.holds j hj)).2])

/-- A sum over all addresses includes all slots. -/
theorem euclideanLE (e : Embeds s P σ) (z : Slot → ℝ)
    (h : EuclideanLE (· ∈ range (lo_size s)) (fun i => z (slotAt s i)) ε) :
    EuclideanLE P (fun i => z (σ i)) ε :=
  (h.comp _ (fun i hi => mem_range.2 (H.decode (e.holds i hi)).1) (H.address_inj e)).mono le_rfl
    fun i hi _ => ⟨hi, by rw [(H.decode (e.holds i hi)).2]⟩

/-- The norm of the rounding errors, if each is at most `n` units. -/
theorem euclideanLE_rounding (e : Embeds s P σ) (n : ℕ) :
    EuclideanLE P (fun _ => n * lo_ulp) (lo_rounding s n) :=
  H.euclideanLE e (fun _ => n * lo_ulp) <|
    (euclideanLE_const _ (by positivity [lo_ulp_pos])).mono (by rw [card_range, lo_rounding])
      fun _ hi _ => ⟨hi, le_rfl⟩

/-- Errors of `n` units in each entry can be added to the Euclidean error. -/
theorem absorb (e : Embeds s P σ) {T : ι → ℕ} {z : ι → ℝ} (h : Tracks P T z ε fun _ => n) :
    Tracks P T z (ε + lo_rounding s n) 0 :=
  h.absorb (H.euclideanLE_rounding e n)

/-- Errors of two units for each term of an entry's sum can be added to the Euclidean error. -/
theorem absorb_sums (e : Embeds s P σ) {T u : ι → ℕ} {z : ι → ℝ} (h : Tracks P T z ε (u · * 2))
    (eq : ∀ i, P i → lo_terms s (σ i).1.h (σ i).1.u (σ i).1.v (σ i).2 = u i) :
    Tracks P T z (ε + lo_summing s) 0 := by
  let slots := (range lo_side ×ˢ range lo_side ×ˢ range lo_side).sigma fun b =>
    let along (axis) := range (lo_extent axis s b.1 b.2.1 b.2.2)
    along 0 ×ˢ along 1 ×ˢ along 2
  have all := (euclideanLE_finset slots
    (x := fun x => (lo_terms s x.1.1 x.1.2.1 x.1.2.2 x.2.2.2 * 2 : ℕ)) fun _ => le_rfl).comp
    (Q := Holds s) (fun x => ⟨(x.1.h, x.1.u, x.1.v), x.1.j, x.1.r, x.2⟩)
    (fun _ hx => by simp [slots, H.fits hx]) fun _ _ _ _ _ => by ext <;> grind only
  --> all : EuclideanLE (Holds s) (fun k => ↑(lo_terms s ⟨(k.1.h, k.1.u, k.1.v), (k.1.j, k.1.r, k.2)⟩.fst.1 ⟨(k.1.h, k.1.u, k.1.v), (k.1.j, k.1.r, k.2)⟩.fst.2.1 ⟨(k.1.h, k.1.u, k.1.v), (k.1.j, k.1.r, k.2)⟩.fst.2.2 ⟨(k.1.h, k.1.u, k.1.v), (k.1.j, k.1.r, k.2)⟩.snd.2.2 * 2)) √(∑ i ∈ slots, ↑(lo_terms s i.fst.1 i.fst.2.1 i.fst.2.2 i.snd.2.2 * 2) ^ 2)
  refine h.absorb <| ((all.comp σ e.holds e.inj).const_mul _ lo_ulp_pos.le).mono ?_
    fun i hi _ => ⟨hi, by rw [← eq i hi, mul_comm]⟩
  --> ⊢ lo_ulp * √(∑ i ∈ slots, ↑(lo_terms s i.fst.1 i.fst.2.1 i.fst.2.2 i.snd.2.2 * 2) ^ 2) ≤ lo_summing s
  have skip (a b : ℕ) : (if a = 0 then 0 else a * b) = a * b := by grind
  simp only [lo_summing, skip]
  --> ⊢ … ≤ √↑(∑ x ∈ range lo_side, ∑ x_1 ∈ range lo_side, ∑ x_2 ∈ range lo_side, lo_extent 0 s x x_1 x_2 * lo_extent 1 s x x_1 x_2 * ∑ k ∈ range (lo_extent 2 s x x_1 x_2), (lo_terms s x x_1 x_2 k * 2) ^ 2) * lo_ulp
  simp [slots, sum_sigma, sum_product, mul_comm lo_ulp, mul_assoc]

theorem read_stacked (T : ℕ → Slot → ℕ) (t : ℕ) (hx : Holds s x) :
    stacked s T (t * lo_size s + x.1.start s + x.2) = T t x := by
  rw [add_assoc, stacked_eq T t (H.decode hx).1, (H.decode hx).2]

/-- Reading one table of a stack. -/
theorem unstack {T : ℕ → Slot → ℕ} {t : ℕ} (h : Tracks (Holds s) (T t) z ε 0) :
    Tracks (Holds s) (fun x => stacked s T (t * lo_size s + x.1.start s + x.2)) z ε 0 :=
  h.extend fun _ hx => .inl ⟨hx, H.read_stacked T t hx, rfl⟩

/-! ### The list of the subshells -/

theorem subshellAt_spec (hk : k < lo_below m limit)
    (h : m ≤ lo_order ∧ limit ≤ lo_top + 1 := by omega) :
    subshellAt m k ∈ keptSubshells lo_order m ∧ lo_position m (lo_n m k) (lo_l m k) = k := by
  simpa [and_assoc] using H.listed m (by omega) k (hk.trans_le lo_below_mono)

/-- The position of a subshell inverts `subshellAt`. -/
theorem position_spec (hb : b ∈ keptSubshells lo_order m)
    (h : 2 * b.1 + b.2 < limit ∧ limit ≤ lo_top + 1) :
    lo_position m b.1 b.2 < lo_below m limit ∧ subshellAt m (lo_position m b.1 b.2) = b := by
  rw [mem_keptSubshells] at hb
  --> hb : m ≤ b.2 ∧ b.1 + b.2 ≤ lo_order
  simpa [Prod.ext_iff, hb.1.not_gt] using
    H.placed m (by omega) limit (by omega) b.2 (by omega) b.1 (lt_lo_kept.2 ⟨hb.2, h.1⟩)

/-- The subshells of low degree come first. -/
theorem lt_below (hk : k < lo_below m (lo_top + 1)) (low : 2 * lo_n m k + lo_l m k < limit)
    (h : m ≤ lo_order ∧ limit ≤ lo_top + 1 := by omega) : k < lo_below m limit :=
  have ⟨mem, back⟩ := H.subshellAt_spec hk
  back ▸ (H.position_spec mem ⟨low, h.2⟩).1

/-- A sum over the subshells, in the order of the table. -/
theorem sum_keptSubshells (hm : m ≤ lo_order) (f : Subshell → ℝ) :
    ∑ b ∈ keptSubshells lo_order m, f b =
      ∑ k ∈ range (lo_below m (lo_top + 1)), f (subshellAt m k) :=
  have there {b} (hb : b ∈ _) := H.position_spec (m := m) (limit := lo_top + 1) hb (by grind)
  have back {k} (hk : k ∈ _) := H.subshellAt_spec (m := m) (limit := lo_top + 1) (mem_range.1 hk)
  sum_nbij' (fun b => lo_position m b.1 b.2) (subshellAt m) (fun _ hb => mem_range.2 (there hb).1)
    (fun _ hk => (back hk).1) (fun _ hb => (there hb).2) (fun _ hk => (back hk).2)
    fun _ hb => by rw [(there hb).2]

end IsLaidOut

end Jellium.Parquet

end

end Jellium.Lower.Parquet.Slots

section Jellium.Lower.Parquet.Rotation

/-!
# Mixing two vectors of a kernel

This takes nine stages. Each multiplies the rows of a table by small matrices, and then regroups the
entries into new rows. The first leads from coefficients to matrices on the axis, and the next two
to cylindrical orbitals. Three beam splitters mix those, and three more stages lead back.

We call the whole a *rotation*. It is the transformation of Talmi and Moshinsky (`HasMatrix.mixes`),
now in fixed point. The radial index of the first vector is only a spectator, and numbers the copies
`j`. The definition `content` says what each stage holds, and the result is `Represents.rotate`.
-/

open Finset Numerics Jellium.Oscillator
open scoped Shortcuts

noncomputable section

namespace Jellium.Parquet

variable {angle s i k n : ℕ} {x x' : Slot} {y : Row} {C D : Coeffs} {ε : ℝ}

/-- The length of a row of the stage `s`. -/
abbrev Row.length (s : ℕ) (y : Row) : ℕ := lo_length s y.h y.u y.v

/-- The matrix that acts on the row `y`, at each stage. -/
def Row.matrix (angle : ℕ) (y : Row) : ℕ → ℕ → ℕ → ℝ
  | 0 => fun m k => clebschGordan (thirdDegree y.u y.v k) y.u y.v m
  | 1 => fun i k => bracket y.h y.u k i
  | 2 => fun i k => bracket y.h y.v k i
  | 3 | 4 => beamSplitter (lo_cosine angle) (lo_sine angle) y.h
  | 5 => beamSplitter (lo_cosine angle) (lo_sine angle) y.v
  | 6 => bracket y.h y.v
  | 7 => bracket y.h y.u
  | _ => fun i m => degeneracy m * clebschGordan (thirdDegree y.u y.v i) y.u y.v m

/-- The address of the row `i` of `Row.matrix`, in the table of all small matrices. -/
abbrev Row.left (angle s : ℕ) (y : Row) (i : ℕ) : ℕ :=
  lo_row 10 (lo_kind s) (lo_matrix_a angle s y.h y.u) (lo_matrix_b s y.h y.u y.v) 0 i

/-- Each slot of the stage `s + 1` takes this entry of the rows of the stage `s`, once their
matrices have acted. -/
def route (s : ℕ) : Slot → Slot := fun (⟨h, u, v, j, r⟩, k) =>
  match s with
  | 0 => (⟨k + r, h + (u - 2 * k), h + (v - 2 * r), j, k⟩, h)
  | 2 => (⟨max k r - min k r, 2 * min k r + u, 2 * (h - max k r) + v, j, min k r⟩, h - max k r)
  | 4 => (⟨h + u / 2, k, v - k, j, r + u / 2⟩, r)
  | 5 => (⟨r + k, 2 * h, u - 2 * r + (v - 2 * k), j, r⟩, u - 2 * r)
  | 7 => (⟨k, 2 * r + u - k, 2 * (h - r) + v - k, j, h - r⟩, r)
  | 8 => (⟨h, u, v, j, r⟩, k)
  | _ => (⟨h, u, v, j, k⟩, r)

theorem Holds.row (hy : Holds s (y, i)) (hs : s < 9) :
    i < y.length s ∧ y.length s ≤ 2 * lo_order + 1 ∧ ∀ k < y.length s, Holds s (y, k) := by
  simp only [Holds, ite_eq_left (show s < 10 by omega)] at hy ⊢
  --> hy : y.j + y.h + (y.u + y.v + 1) / 2 ≤ lo_order ∧ y.r < lo_rows s y.h y.u y.v ∧ i < lo_length s y.h y.u y.v
  --> ⊢ i < Row.length s y ∧ Row.length s y ≤ 2 * lo_order + 1 ∧ ∀ k < Row.length s y, y.j + y.h + (y.u + y.v + 1) / 2 ≤ lo_order ∧ y.r < lo_rows s y.h y.u y.v ∧ k < lo_length s y.h y.u y.v
  exact ⟨hy.2.2, by grind [lo_length], fun _ hk => ⟨hy.1, hy.2.1, hk⟩⟩

theorem holds_route (hs : s < 9) (hx : Holds (s + 1) x) : Holds s (route s x) := by
  obtain ⟨⟨⟩, _⟩ := x
  --> hx : Holds (s + 1) ({ h := h✝, u := u✝, v := v✝, j := j✝, r := r✝ }, snd✝)
  --> ⊢ Holds s (route s ({ h := h✝, u := u✝, v := v✝, j := j✝, r := r✝ }, snd✝))
  interval_cases s <;> simp [route, Holds, lo_rows, lo_length] at hx ⊢ <;> lia

/-- Only stage `3` repeats its entries, for the two signs of the helicity. -/
theorem route_inj (hs : s < 9) (hx : Holds (s + 1) x) (hx' : Holds (s + 1) x')
    (same : route s x = route s x') (sign : s = 2 → (x.2 < x.1.r ↔ x'.2 < x'.1.r)) : x = x' := by
  obtain ⟨⟨⟨⟩, _⟩, ⟨_, _, _, _, r⟩, k⟩ := x, x'
  --> hx : Holds (s + 1) ({ h := h✝¹, u := u✝¹, v := v✝¹, j := j✝¹, r := r✝ }, snd✝);  k r : ℕ
  --> hx' : Holds (s + 1) ({ h := h✝, u := u✝, v := v✝, j := j✝, r := r }, k)
  --> same : route s ({ h := h✝¹, u := u✝¹, v := v✝¹, j := j✝¹, r := r✝ }, snd✝) = route s ({ h := h✝, u := u✝, v := v✝, j := j✝, r := r }, k)
  --> sign : s = 2 → (({ h := h✝¹, u := u✝¹, v := v✝¹, j := j✝¹, r := r✝ }, snd✝).2 < ({ h := h✝¹, u := u✝¹, v := v✝¹, j := j✝¹, r := r✝ }, snd✝).1.r ↔ ({ h := h✝, u := u✝, v := v✝, j := j✝, r := r }, k).2 < ({ h := h✝, u := u✝, v := v✝, j := j✝, r := r }, k).1.r)
  --> ⊢ ({ h := h✝¹, u := u✝¹, v := v✝¹, j := j✝¹, r := r✝ }, snd✝) = ({ h := h✝, u := u✝, v := v✝, j := j✝, r := r }, k)
  interval_cases s <;> simp [route, Holds, lo_rows, lo_length] at hx hx' same sign ⊢
  case' «2» => by_cases h : k < r <;> simp [h, sign, le_of_not_gt, le_of_lt] at same
  --> hs : 2 < 9;  hx : j✝¹ + h✝¹ + (u✝¹ + v✝¹ + 1) / 2 ≤ lo_order ∧ r✝ ≤ h✝¹ ∧ snd✝ ≤ h✝¹
  --> hx' : j✝ + h✝ + (u✝ + v✝ + 1) / 2 ≤ lo_order ∧ r ≤ h✝ ∧ k ≤ h✝;  sign : snd✝ < r✝ ↔ k < r;  h : k < r
  --> same : (r✝ - snd✝ = r - k ∧ 2 * snd✝ + u✝¹ = 2 * k + u✝ ∧ 2 * (h✝¹ - r✝) + v✝¹ = 2 * (h✝ - r) + v✝ ∧ j✝¹ = j✝ ∧ snd✝ = k) ∧ h✝¹ - r✝ = h✝ - r
  --> ⊢ (h✝¹ = h✝ ∧ u✝¹ = u✝ ∧ v✝¹ = v✝ ∧ j✝¹ = j✝ ∧ r✝ = r) ∧ snd✝ = k
  all_goals lia

/-! ### The matrices -/

/-- All the matrices are orthogonal, apart from the degeneracy of the helicities. -/
theorem opNormLE_matrix (hs : s < 9) (angle : ℕ) (y : Row) :
    OpNormLE (y.length s) (y.length s) (y.matrix angle s) √(if s + 1 = 9 then 2 else 1 : ℕ) := by
  have gain {n A} (h : IsOrthogonal n A) : OpNormLE n n A √(1 : ℕ) :=
    fun x => by simpa [sq] using (h.sum_mul x x).le
  have root (m) := Real.sq_sqrt (degeneracy m).cast_nonneg
  --> root : ∀ (m : ℕ), √↑(degeneracy m) ^ 2 = ↑(degeneracy m)
  have range (m) : (1 : ℝ) ≤ degeneracy m ∧ (degeneracy m : ℝ) ≤ 2 := by
    cases m <;> simp [degeneracy]
  have couple : IsOrthogonal (min y.u y.v + 1) fun i m =>
      √(degeneracy m) * clebschGordan (thirdDegree y.u y.v i) y.u y.v m := fun i hi j _ => by
    --> i : ℕ;  hi : i < min y.u y.v + 1;  j : ℕ;  x✝ : j < min y.u y.v + 1
    --> ⊢ ∑ k ∈ Finset.range (min y.u y.v + 1), (fun i m => √↑(degeneracy m) * clebschGordan (thirdDegree y.u y.v i) y.u y.v m) i k * (fun i m => √↑(degeneracy m) * clebschGordan (thirdDegree y.u y.v i) y.u y.v m) j k = if i = j then 1 else 0
    simp only [mul_mul_mul_comm √_, ← sq, root]
    --> ⊢ ∑ x ∈ Finset.range (min y.u y.v + 1), ↑(degeneracy x) * (clebschGordan (thirdDegree y.u y.v i) y.u y.v x * clebschGordan (thirdDegree y.u y.v j) y.u y.v x) = if i = j then 1 else 0
    exact (IsTriad.sum_clebschGordan_mul (by unfold thirdDegree; omega) _).trans
      (by simp [thirdDegree])
  interval_cases s
  --> hs : 0 < 9
  --> ⊢ OpNormLE (Row.length 0 y) (Row.length 0 y) (Row.matrix angle y 0) √↑(if 0 + 1 = 9 then 2 else 1)
  · refine fun x => le_trans (sum_le_sum fun m _ => ?_) (gain couple.transpose x)
    --> x : ℕ → ℝ;  m : ℕ;  x✝ : m ∈ Finset.range (Row.length 0 y)
    --> ⊢ (∑ k ∈ Finset.range (Row.length 0 y), Row.matrix angle y 0 m k * x k) ^ 2 ≤ (∑ k ∈ Finset.range (min y.u y.v + 1), √↑(degeneracy m) * clebschGordan (thirdDegree y.u y.v k) y.u y.v m * x k) ^ 2
    simp only [mul_assoc, ← mul_sum, mul_pow, root]
    --> ⊢ … ≤ ↑(degeneracy m) * (∑ i ∈ Finset.range (min y.u y.v + 1), clebschGordan (thirdDegree y.u y.v i) y.u y.v m * x i) ^ 2
    exact le_mul_of_one_le_left (sq_nonneg _) (range m).1
  --> hs : 1 < 9
  --> ⊢ OpNormLE (Row.length 1 y) (Row.length 1 y) (Row.matrix angle y 1) √↑(if 1 + 1 = 9 then 2 else 1)
  iterate 2 exact gain (isOrthogonal_bracket _ _).transpose
  --> hs : 3 < 9
  --> ⊢ OpNormLE (Row.length 3 y) (Row.length 3 y) (Row.matrix angle y 3) √↑(if 3 + 1 = 9 then 2 else 1)
  iterate 3 exact gain (isOrthogonal_beamSplitter (lo_cosine_sq_add _) _)
  --> hs : 6 < 9
  --> ⊢ OpNormLE (Row.length 6 y) (Row.length 6 y) (Row.matrix angle y 6) √↑(if 6 + 1 = 9 then 2 else 1)
  iterate 2 exact gain (isOrthogonal_bracket _ _)
  --> hs : 8 < 9
  --> ⊢ OpNormLE (Row.length 8 y) (Row.length 8 y) (Row.matrix angle y 8) √↑(if 8 + 1 = 9 then 2 else 1)
  intro x
  --> x : ℕ → ℝ
  --> ⊢ ∑ i ∈ Finset.range (Row.length 8 y), (∑ k ∈ Finset.range (Row.length 8 y), Row.matrix angle y 8 i k * x k) ^ 2 ≤ √↑(if 8 + 1 = 9 then 2 else 1) ^ 2 * ∑ k ∈ Finset.range (Row.length 8 y), x k ^ 2
  have := gain couple fun m => √(degeneracy m) * x m
  --> this : ∑ i ∈ Finset.range (min y.u y.v + 1), (∑ k ∈ Finset.range (min y.u y.v + 1), √↑(degeneracy k) * clebschGordan (thirdDegree y.u y.v i) y.u y.v k * (√↑(degeneracy k) * x k)) ^ 2 ≤ √↑1 ^ 2 * ∑ k ∈ Finset.range (min y.u y.v + 1), (√↑(degeneracy k) * x k) ^ 2
  simp only [mul_mul_mul_comm √_, ← sq, mul_pow, root] at this
  --> this : ∑ x_1 ∈ Finset.range (min y.u y.v + 1), (∑ x_2 ∈ Finset.range (min y.u y.v + 1), ↑(degeneracy x_2) * (clebschGordan (thirdDegree y.u y.v x_1) y.u y.v x_2 * x x_2)) ^ 2 ≤ √↑1 ^ 2 * ∑ x_1 ∈ Finset.range (min y.u y.v + 1), ↑(degeneracy x_1) * x x_1 ^ 2
  simp only [Row.matrix, mul_assoc]
  --> ⊢ ∑ x_1 ∈ Finset.range (Row.length 8 y), (∑ x_2 ∈ Finset.range (Row.length 8 y), ↑(degeneracy x_2) * (clebschGordan (thirdDegree y.u y.v x_1) y.u y.v x_2 * x x_2)) ^ 2 ≤ √↑(if True then 2 else 1) ^ 2 * …
  exact this.trans (by grw [(range _).2]; /-> ⊢ √↑1 ^ 2 * ∑ x_1 ∈ Finset.range (min y.u y.v + 1), 2 * x x_1 ^ 2 ≤ … -/ simp [mul_sum, lo_length])

/-- The table of all small matrices has a slot for each entry of the matrix of a stage. -/
theorem IsLaidOut.lo_matrix_eq (H : IsLaidOut) (ha : angle ≤ 1) (hs : s < 9) (hy : Holds s (y, n))
    (hi : i < y.length s) (hk : k < y.length s) :
    letI a := lo_matrix_a angle s y.h y.u
    letI b := lo_matrix_b s y.h y.u y.v
    Holds 10 (⟨lo_kind s, a, b, 0, i⟩, k) ∧
    lo_matrix (lo_kind s) a b i k = y.matrix angle s i k := by
  have room := ((ite_eq_left (by omega)).mp hy).1
  --> room : y.j + y.h + (y.u + y.v + 1) / 2 ≤ lo_order
  have := H.top_le
  --> this : lo_top = 2 * lo_order ∧ 3 ≤ lo_order ∧ lo_order ≤ 49
  constructor
  --> ⊢ Holds 10 ({ h := lo_kind s, u := lo_matrix_a angle s y.h y.u, v := lo_matrix_b s y.h y.u y.v, j := 0, r := i }, k)
  · interval_cases s <;>
      simp [Holds, lo_kind, lo_matrix_a, lo_matrix_b, lo_width, lo_length] at hi hk ⊢ <;>
      (try split_ifs) <;> omega
  --> ⊢ lo_matrix (lo_kind s) (lo_matrix_a angle s y.h y.u) (lo_matrix_b s y.h y.u y.v) i k = Row.matrix angle y s i k
  interval_cases s
  --> hs : 0 < 9;  hy : Holds 0 (y, n);  hi : i < Row.length 0 y;  hk : k < Row.length 0 y
  --> ⊢ lo_matrix (lo_kind 0) (lo_matrix_a angle 0 y.h y.u) (lo_matrix_b 0 y.h y.u y.v) i k = Row.matrix angle y 0 i k
  · exact lo_coupling_eq (l₁ := y.u) (l₂ := y.v) (by simp [lo_length] at hi hk; /-> hi : i ≤ y.u ∧ i ≤ y.v;  hk : k ≤ y.u ∧ k ≤ y.v  ⊢ max k i ≤ min y.u y.v ∧ y.u + y.v ≤ lo_top -/ omega)
  --> hs : 1 < 9;  hy : Holds 1 (y, n);  hi : i < Row.length 1 y;  hk : k < Row.length 1 y
  --> ⊢ lo_matrix (lo_kind 1) (lo_matrix_a angle 1 y.h y.u) (lo_matrix_b 1 y.h y.u y.v) i k = Row.matrix angle y 1 i k
  iterate 7 rfl
  --> hs : 8 < 9;  hy : Holds 8 (y, n);  hi : i < Row.length 8 y;  hk : k < Row.length 8 y
  --> ⊢ lo_matrix (lo_kind 8) (lo_matrix_a angle 8 y.h y.u) (lo_matrix_b 8 y.h y.u y.v) i k = Row.matrix angle y 8 i k
  exact congrArg (degeneracy k * · : ℝ → ℝ)
    (lo_coupling_eq (l₁ := y.u) (l₂ := y.v) (by simp [lo_length] at hi hk; /-> hi : i ≤ y.u ∧ i ≤ y.v;  hk : k ≤ y.u ∧ k ≤ y.v  ⊢ max i k ≤ min y.u y.v ∧ y.u + y.v ≤ lo_top -/ omega))

theorem IsLaidOut.rounds_matrix (H : IsLaidOut) (ha : angle ≤ 1) (hs : s < 9)
    (hy : Holds s (y, n)) :
    Rounds (y.length s) (y.length s) (fun i k => lo_fixed_matrix (y.left angle s i + k))
      (y.matrix angle s) √(if s + 1 = 9 then 2 else 1 : ℕ) :=
  ⟨opNormLE_matrix hs angle y, fun _ hi _ hk =>
    have ⟨holds, eq⟩ := H.lo_matrix_eq ha hs hy hi hk
    (H.fixed_matrix_eq holds).trans (congrArg lo_round eq)⟩

/-! ### The stages -/

/-- Numbers in fixed point, as a function of `n₀`, `l₀`, `n₁`, `l₁`, `n₂` and `l₂`. -/
abbrev Table := ℕ → ℕ → ℕ → ℕ → ℕ → ℕ → ℕ

/-- Three subshells. -/
abbrev Label := Subshell × Subshell × Subshell

/-- The entry of a table for three subshells. -/
abbrev Table.get (T : Table) (i : Label) : ℕ := T i.1.1 i.1.2 i.2.1.1 i.2.1.2 i.2.2.1 i.2.2.2

/-- The subshells of a slot of the first or the last stage. -/
abbrev label (x : Slot) : Label :=
  ((x.1.j, thirdDegree x.1.u x.1.v x.2), (x.1.r, x.1.u), x.1.h - x.1.r, x.1.v)

/-- The slot of three subshells. -/
abbrev place (i : Label) : Slot :=
  (⟨i.2.1.1 + i.2.2.1, i.2.1.2, i.2.2.2, i.1.1, i.2.1.1⟩,
    (i.1.2 - thirdDegree i.2.1.2 i.2.2.2 0) / 2)

theorem place_label (h : x.1.r < x.1.h + 1) : place (label x) = x := by
  ext <;> simp [thirdDegree, Nat.le_of_lt_succ h]

theorem label_place {i : Label} (h : IsTriad i.1.2 i.2.1.2 i.2.2.2) : label (place i) = i := by
  ext <;> dsimp only [thirdDegree] <;> omega

/-- The table of the stage `s + 1`, from that of the stage `s`. -/
def advance (angle s : ℕ) (T : ℕ → ℕ) (i : ℕ) : ℕ :=
  let job := lo_job angle s i
  fixedSum (lo_count job) fun k => lo_times (lo_left job k) (T (lo_right job k))

/-- The tables of all stages. -/
def stages (angle : ℕ) (T : Table) : ℕ → ℕ → ℕ
  | 0 => filled 0 fun x => T.get (label x)
  | s + 1 => advance angle s (stages angle T s)

theorem unpack {job a b c : ℕ} (h : job = (a * 0x1000000 + b) * 128 + c) (hb : b < 0x1000000)
    (hc : c < 128) : lo_count job = c ∧ job / 128 % 0x1000000 = b ∧ job / 0x80000000 = a := by
  unfold lo_count
  --> ⊢ job % 128 = c ∧ job / 128 % 16777216 = b ∧ job / 2147483648 = a
  omega

/-- The job of an entry names a row of a matrix, a row of the previous stage, and their length. -/
theorem IsLaidOut.unpack_job (H : IsLaidOut) (ha : angle ≤ 1) (hs : s < 9) (hx : Holds (s + 1) x) :
    letI y := route s x
    letI job := lo_job angle s (address (s + 1) x)
    lo_count job = y.1.length s ∧ job / 128 % 0x1000000 = y.1.left angle s y.2 ∧
    job / 0x80000000 = y.1.start s := by
  have := H.top_le
  --> this : lo_top = 2 * lo_order ∧ 3 ≤ lo_order ∧ lo_order ≤ 49
  have hy := holds_route hs hx
  --> hy : Holds s (route s x)
  have pack : lo_job angle s (address (s + 1) x) =
      letI y := (route s x).1
      lo_pack angle s y.h y.u y.v y.j y.r (route s x).2 :=
    (H.stored_eq (T := fun x => lo_route angle s x.1.h x.1.u x.1.v x.1.j x.1.r x.2) hx).trans
      (by interval_cases s <;> simp [lo_route, route])
  obtain ⟨lt, short, -⟩ := hy.row hs
  have fits := (H.decode (H.lo_matrix_eq ha hs hy lt lt).1).1.trans_le H.matrices_le
  exact unpack (pack.trans (lo_pack.eq_1 ..)) (le_self_add.trans_lt fits)
    (short.trans_lt (by omega))

theorem IsLaidOut.advance_eq (H : IsLaidOut) (ha : angle ≤ 1) (hs : s < 9) (hx : Holds (s + 1) x)
    (T : ℕ → ℕ) :
    letI y := route s x
    advance angle s T (address (s + 1) x) =
      shortDot lo_fixed_matrix T (y.1.length s) (y.1.left angle s y.2) (y.1.start s) := by
  simp only [advance, shortDot, lo_left, lo_right, H.unpack_job ha hs hx]

/-- **One stage.** Its matrices preserve the norm of the old errors, apart from degeneracies, and
its sums add new ones. -/
theorem IsLaidOut.tracks_advance (H : IsLaidOut) (ha : angle ≤ 1) (hs : s < 9) {T : ℕ → ℕ}
    {z z' : Slot → ℝ} (h : Tracks (Holds s) (fun x => T (address s x)) z (lo_through s ε) 0)
    (eq : ∀ x, Holds (s + 1) x →
      letI y := route s x
      z' x = ∑ k ∈ range (y.1.length s), y.1.matrix angle s y.2 k * z (y.1, k)) :
    Tracks (Holds (s + 1)) (fun x => advance angle s T (address (s + 1) x)) z'
      (lo_through (s + 1) ε) 0 := by
  have rounds (y) (hy : ∃ i, Holds s (y, i)) := H.rounds_matrix ha hs hy.choose_spec
  --> rounds : ∀ (y : Row), (∃ i, Holds s (y, i)) → Rounds (Row.length s y) (Row.length s y) (fun i k => lo_fixed_matrix (Row.left angle s y i + k)) (Row.matrix angle y s) √↑(if s + 1 = 9 then 2 else 1)
  have products := (h.dot rounds (Real.sqrt_nonneg _) (fun y hy => (hy.choose_spec.row hs).2.2)
    fun _ => .inl rfl).extend
    (P' := Holds s) fun x hx => .inl ⟨⟨⟨_, hx⟩, mem_range.2 (hx.row hs).1⟩, rfl, rfl⟩
  --> products : Tracks (Holds s) (fun x => fixedSum (Row.length s x.1) fun k => lo_times (lo_fixed_matrix (Row.left angle s x.1 x.2 + k)) (T (address s (x.1, k)))) (fun x => ∑ k ∈ range (Row.length s x.1), Row.matrix angle x.1 s x.2 k * z (x.1, k)) (√↑(if s + 1 = 9 then 2 else 1) * lo_through s ε) fun x => Row.length s x.1 * 2
  rw [lo_through, ite_eq_right s.succ_ne_zero]
  --> ⊢ Tracks (Holds (s + 1)) … z' (√↑(if s + 1 = 3 then 2 else 1) * (√↑(if s + 1 = 9 then 2 else 1) * lo_through (s + 1 - 1) ε + lo_summing (s + 1 - 1))) 0
  exact (H.absorb_sums (embeds_id s) products fun _ _ => by grind only [lo_terms, id]).comp_tagged
    (route s) (fun x => if s = 2 ∧ x.2 < x.1.r then 1 else 0)
    (fun x hx => ⟨⟨holds_route hs hx, by split_ifs <;> omega⟩,
      (H.advance_eq ha hs hx T).trans shortDot_eq, eq x hx⟩)
    fun x x' hx hx' same _ => route_inj hs hx hx' same (by grind only)

/-- The matrices of the copy `j`. -/
abbrev matrices (C : Coeffs) (j : ℕ) : Blocks := axial fun l => C (j, l)

/-- What the stages hold, on the way from the coefficients `C` to `D`. -/
def content (cos sin : ℝ) (C D : Coeffs) (s : ℕ) : Slot → ℝ := fun (⟨h, u, v, j, r⟩, k) =>
  match s with
  | 0 => C (j, thirdDegree u v k) (r, u) (h - r, v)
  | 1 => matrices C j h (subshell h u k) (subshell h v r)
  | 2 => halfCylindrical (matrices C j) h u v r k
  | 3 => byQuanta (matrices C j) h u v k r
  | 4 => ∑ i ∈ range (h + 1), beamSplitter cos sin h r i * byQuanta (matrices C j) h u v i k
  | 5 => mixTransverse cos sin (matrices C j) (h + u / 2) k (v - k) (r + u / 2) r
  | 6 => toCylindrical (matrices D j) h u v r k
  | 7 => halfCylindrical (matrices D j) h u v k r
  | 8 => matrices D j k (r, u) (h - r, v)
  | _ => D (j, thirdDegree u v k) (r, u) (h - r, v)

/-- Each stage comes from the one before by multiplying its rows with small matrices. -/
theorem content_succ {f : Triple → ℝ} (hs : s < 9) (hx : Holds (s + 1) x)
    (hC : Expands lo_order f C)
    (hD : Expands lo_order (mixLast (lo_cosine angle) (lo_sine angle) f) D) :
    letI z := content (lo_cosine angle) (lo_sine angle) C D
    letI y := route s x
    z (s + 1) x = ∑ k ∈ range (y.1.length s), y.1.matrix angle s y.2 k * z s (y.1, k) := by
  -- Beam splitters relate the matrices of the two kernels.
  have mixes (j) (hj : j ≤ lo_order) :
      Mixes (lo_cosine angle) (lo_sine angle) (matrices C j) (matrices D j) := by
    obtain ⟨_, before, after⟩ := hC.exists_hasMatrix_comp hD fun n _ => if n = j then 1 else 0
    --> w✝ : Space × Space → ℝ
    --> before : HasMatrix w✝ (axial (withRadials lo_order (fun n x => if n = j then 1 else 0) C))
    --> after : HasMatrix (fun x => w✝ (mix (lo_cosine angle) (lo_sine angle) x)) (axial (withRadials lo_order (fun n x => if n = j then 1 else 0) D))
    simpa +unfoldPartialApp [withRadials, hj] using before.mixes (lo_cosine_sq_add angle) after
  obtain ⟨⟨h, u, v, j, r⟩, k⟩ := x
  --> k h u v j r : ℕ;  hx : Holds (s + 1) ({ h := h, u := u, v := v, j := j, r := r }, k)  ⊢ (long)
  interval_cases s <;> simp [Holds, lo_rows, lo_length] at hx
  --> hs : 0 < 9;  hx : j + h + (u + v + 1) / 2 ≤ lo_order ∧ r ≤ v / 2 ∧ k ≤ u / 2  ⊢ (long)
  · simp [content, route, Row.matrix, lo_length, axial]
  --> hs : 1 < 9;  hx : j + h + (u + v + 1) / 2 ≤ lo_order ∧ r ≤ u / 2 ∧ k ≤ v / 2  ⊢ (long)
  iterate 4 rfl
  --> hs : 5 < 9;  hx : j + h + (u + v + 1) / 2 ≤ lo_order ∧ r ≤ u / 2 ∧ k ≤ v / 2  ⊢ (long)
  · trans byQuanta (matrices D j) (r + k + h) (u - 2 * r) (v - 2 * k) (r + h) r
    --> ⊢ content (lo_cosine angle) (lo_sine angle) C D (5 + 1) ({ h := h, u := u, v := v, j := j, r := r }, k) = byQuanta (matrices D j) (r + k + h) (u - 2 * r) (v - 2 * k) (r + h) r
    · simp only [content, byQuanta]
      --> ⊢ toCylindrical (matrices D j) h u v r k = toCylindrical (matrices D j) (max (r + h) r - min (r + h) r) (2 * min (r + h) r + (u - 2 * r)) (2 * (r + k + h - max (r + h) r) + (v - 2 * k)) (min (r + h) r) (r + k + h - max (r + h) r)
      congr 1 <;> omega
    rw [mixes j (by omega) _ _ _ _ (by omega) _ (by omega)]
    simp [route, content, Row.matrix, lo_length]
  --> hs : 6 < 9;  hx : j + h + (u + v + 1) / 2 ≤ lo_order ∧ r ≤ v / 2 ∧ k ≤ u / 2  ⊢ (long)
  · exact ((isOrthogonal_bracket h v).transpose.invert (halfCylindrical _ h u v k) (by omega)).symm
  --> hs : 7 < 9;  hx : j + h + (u + v + 1) / 2 ≤ lo_order ∧ r ≤ h ∧ k ≤ u ∧ k ≤ v  ⊢ (long)
  · refine .trans ?_ ((isOrthogonal_bracket k (2 * r + u - k)).transpose.invert (k := r)
      (fun n => matrices D j k (subshell k (2 * r + u - k) n)
        (subshell k (2 * (h - r) + v - k) (h - r))) (by omega)).symm
    --> ⊢ content (lo_cosine angle) (lo_sine angle) C D (7 + 1) ({ h := h, u := u, v := v, j := j, r := r }, k) = matrices D j k (subshell k (2 * r + u - k) r) (subshell k (2 * (h - r) + v - k) (h - r))
    exact congrArg₂ (matrices D j k) (by simp; omega) (by simp; /-> ⊢ v = k + (2 * (h - r) + v - k - 2 * (h - r)) -/ omega)
  --> hs : 8 < 9;  hx : j + h + (u + v + 1) / 2 ≤ lo_order ∧ r ≤ h ∧ k ≤ u ∧ k ≤ v  ⊢ (long)
  · exact (sum_clebschGordan_mul_axial (b := (r, u)) (c := (h - r, v)) (fun l => D (j, l)) (i := k)
      (by omega)).symm

/-! ### Tables of coefficients -/

/-- The coefficients that the last stage holds. -/
def Table.rotate (angle : ℕ) (T : Table) : Table := fun n₀ l₀ n₁ l₁ n₂ l₂ =>
  if n₀ + n₁ + n₂ < lo_nodal l₀ l₁ l₂ then stages angle T 9 (lo_place n₀ l₀ n₁ l₁ n₂ l₂)
  else lo_zero

theorem lt_nodal_iff {a b c : Subshell} :
    a.1 + b.1 + c.1 < lo_nodal a.2 b.2 c.2 ↔ Fits lo_order a b c := by
  unfold lo_nodal
  --> ⊢ (a.1 + b.1 + c.1 < if (a.2 + b.2 + c.2) % 2 = 0 ∧ a.2 ≤ b.2 + c.2 ∧ b.2 ≤ a.2 + c.2 ∧ c.2 ≤ a.2 + b.2 then lo_order + 1 - (a.2 + b.2 + c.2) / 2 else 0) ↔ Fits lo_order a b c
  split_ifs <;> omega

/-- The table `T` stands for the coefficients of the kernel `f`. One part of its error has the
Euclidean norm `ε`, and the other is at most `n` units in each last place. -/
def Represents (T : Table) (f : Triple → ℝ) (ε : ℝ) (n : ℕ) : Prop :=
  ∃ C, Expands lo_order f C ∧ Tracks (fun _ => True) T.get (fun i => C i.1 i.2.1 i.2.2) ε fun _ => n

/-- **A rotation** gives the table of the mixed kernel. -/
theorem Represents.rotate {T : Table} {f : Triple → ℝ} (h : Represents T f ε n) (H : IsLaidOut)
    (angle : ℕ) (small : angle ≤ 1 ∧ n ≤ 2 := by decide) :
    Represents (T.rotate angle)
      (mixLast (lo_cosine angle) (lo_sine angle) f) (lo_through 9 ε) 0 := by
  obtain ⟨C, hC, h⟩ := h
  -- The mixed kernel lies in the basis too.
  --> C : Coeffs;  hC : Expands lo_order f C
  --> h : Tracks (fun x => True) T.get (fun i => C i.1 i.2.1 i.2.2) ε fun x => n
  obtain ⟨D, hD⟩ := exists_expands (comp_mix_mem_kernels hC.mem (lo_cosine_sq_add angle))
  -- By induction, each stage tracks its content.
  --> D : Coeffs;  hD : Expands lo_order (fun x => f (x.1, mix (lo_cosine angle) (lo_sine angle) x.2)) D
  have all (s) (hs : s ≤ 9) : Tracks (Holds s) (fun x => stages angle T s (address s x))
      (content (lo_cosine angle) (lo_sine angle) C D s) (lo_through s ε) 0 := by
    induction s with
    | succ s ih =>
      --> ih : s ≤ 9 → Tracks (Holds s) (fun x => stages angle T s (address s x)) (content (lo_cosine angle) (lo_sine angle) C D s) (lo_through s ε) 0
      --> hs : s + 1 ≤ 9
      --> ⊢ Tracks (Holds (s + 1)) (fun x => stages angle T (s + 1) (address (s + 1) x)) (content (lo_cosine angle) (lo_sine angle) C D (s + 1)) (lo_through (s + 1) ε) 0
      exact H.tracks_advance small.1 hs (ih (by omega)) fun _ hx => content_succ hs hx hC hD
    | zero =>
      --> hs : 0 ≤ 9
      --> ⊢ Tracks (Holds 0) (fun x => stages angle T 0 (address 0 x)) (content (lo_cosine angle) (lo_sine angle) C D 0) (lo_through 0 ε) 0
      rw [lo_through, ite_eq_left rfl]
      --> ⊢ Tracks (Holds 0) … … (ε + lo_rounding 0 2) 0
      refine H.absorb (embeds_id 0) ((h.mono le_rfl fun _ _ => small.2).comp label
        (fun _ hx => ⟨trivial, H.stored_eq hx, rfl⟩) fun x x' hx hx' => ?_)
      --> x x' : Slot;  hx : Holds 0 x;  hx' : Holds 0 x'  ⊢ label x = label x' → x = x'
      exact fun same => (place_label hx.2.1).symm.trans (same ▸ place_label hx'.2.1)
  -- The last stage holds all coefficients that aren't zero.
  have back {i : Label} (fits : Fits lo_order i.1 i.2.1 i.2.2) :
      Holds 9 (place i) ∧ label (place i) = i :=
    ⟨by simp [Holds, lo_rows, lo_length, thirdDegree]; omega, label_place fits.1⟩
  refine ⟨D, hD, ((all 9 le_rfl).comp place (fun i hi => ⟨(back hi).1, rfl, rfl⟩)
    fun i j hi hj same => by rw [← (back hi).2, same, (back hj).2]).extend fun i _ => ?_⟩
  --> i : Label;  x✝ : True
  --> ⊢ Fits lo_order i.1 i.2.1 i.2.2 ∧ (Table.rotate angle T).get i = stages angle T 9 (address 9 (place i)) ∧ D i.1 i.2.1 i.2.2 = content (lo_cosine angle) (lo_sine angle) C D 9 (place i) ∨ (Table.rotate angle T).get i = lo_zero ∧ D i.1 i.2.1 i.2.2 = 0
  by_cases fits : Fits lo_order i.1 i.2.1 i.2.2
  --> fits : Fits lo_order i.1 i.2.1 i.2.2
  · exact .inl ⟨fits, ite_eq_left (lt_nodal_iff.2 fits),
      congrArg (fun i => D i.1 i.2.1 i.2.2) (back fits).2.symm⟩
  --> fits : ¬Fits lo_order i.1 i.2.1 i.2.2
  · exact .inr ⟨ite_eq_right (mt lt_nodal_iff.1 fits), hD.eq_zero fits⟩

end Jellium.Parquet

end

end Jellium.Lower.Parquet.Rotation

section Jellium.Lower.Parquet.Given

/-!
# The kernels in the data

The data give each kernel by its coefficients in the oscillator basis.
-/

open Numerics Jellium.Oscillator

noncomputable section

namespace Jellium.Parquet

/-- The coefficients of the given kernel number `i`. -/
def givenCoeffs (i : ℕ) : Coeffs := fun a b c => lo_value (Table.get (lo_given i) (a, b, c))

/-- The given kernel number `i`. See `squares` for their roles. -/
def given (i : ℕ) : Triple → ℝ := synthesis lo_order (givenCoeffs i)

theorem expands_given (i : ℕ) : Expands lo_order (given i) (givenCoeffs i) :=
  ⟨fun out => (congrArg _ (ite_eq_right fun h => out (lt_nodal_iff.1 h.1))).trans lo_value_zero,
    fun _ => rfl⟩

theorem isScalar_given (i : ℕ) : IsScalar (given i) := isScalar_of_mem (expands_given i).mem

/-- What the pair square leaves of the repulsion. Its kernel has the number 1. -/
def givenPairTerms : Triple → ℝ :=
  pairTermsOf (synthesis lo_order (repulsionOf (givenCoeffs 1))) (given 1)

end Jellium.Parquet

end

end Jellium.Lower.Parquet.Given

section Jellium.Lower.Parquet.Gram

/-!
# The matrices of the weight

The weight is a sum of balls, so each of its overlaps with the orbitals is a single integral over
Bessel functions. These overlaps define a smooth function with the same matrices, and for that
function a quadrature is exact. We don't apply it to each entry, but to the few radial functions
that make up all the products of two orbitals.

The numerics are in `Weight.py`, and the result is `HasWeight.withinUlps_element`. A *node* is a
length of the first vector at which we compute. That vector is a transfer if `leg = 0`, and stands
for the momentum of one electron if `leg = 1`.
-/

open Finset MeasureTheory Numerics Real Jellium.Oscillator Jellium.Math
open scoped Shortcuts

noncomputable section

namespace Jellium.Parquet

/-- The assertions about the weight and the nodes. -/
structure HasWeight : Prop extends IsLaidOut where
  /-- The edges of the cells of momenta increase from zero. -/
  edges : AreEdges lo_edge lo_cells
  /-- The weight is positive and bounded. -/
  weight_mem : ∀ c < lo_cells + 1, 0 < lo_weight c ∧ lo_weight c ≤ (2 * lo_boost : ℕ)
  spacing_pos : 0 < lo_spacing
  /-- The parameters of the midpoint rule for the Fourier transforms are positive. -/
  radii : 0 < lo_radii ∧ 0 < lo_radius_spacing ∧ 0 < lo_radius_height
  /-- The errors of that rule are negligible, for all balls together. -/
  balls : ∀ leg < 2,
    ∑ c ∈ range lo_cells, |lo_jump c| * lo_ball_error (lo_ball_radius leg c) ≤ 1e-24
  /-- Under Gauss's rule, the smooth function has the overlaps of the weight. -/
  multipoles : ∀ leg < 2, ∀ j < lo_active, ∀ l < lo_top + 1, ∀ n < lo_products l,
    |∑ p ∈ range (lo_top + 1), lo_rule l n p * lo_multipole leg j l p - lo_moment leg j l n| ≤ 1e-22
  /-- Gauss's rule bounds the norm of a combination of radial functions. -/
  rule : ∀ l < lo_top + 1, psd (lo_products l) fun n k =>
    1.001 ^ 2 * ∑ p ∈ range (lo_top + 1), lo_rule l n p * lo_at_point l k p - if n = k then 1 else 0
  /-- The radial functions are orthonormal under Gauss's rule. -/
  orthonormal : ∀ l < lo_top + 1, ∀ n < lo_top + 1 - l, ∀ k < lo_top + 1 - l,
    |∑ p ∈ range (lo_top + 1), lo_rule l n p * lo_at_point l k p - if n = k then 1 else 0| ≤ 1e-24
  /-- A product of two radial functions has moderate coefficients. -/
  products : ∀ l₂ < lo_order + 1, ∀ l₁ < l₂ + 1, ∀ n₂ < lo_order + 1 - l₂, ∀ n₁ < lo_order + 1 - l₁,
    ∑ n ∈ range (n₁ + n₂ + 1), |lo_value (lo_fixed_product (lo_row 18 n₂ l₁ l₂ 0 n₁ + n))| ≤ 5
  /-- A bound on the radial functions at each node. -/
  gains : ∀ j < lo_nodes + 1, ∀ l < lo_order + 1,
    √(∑ n ∈ range (lo_order + 1 - l), lo_radial n l (lo_node j) ^ 2) ≤ lo_gain j

/-- The cell of a momentum. -/
def cellOf : ℝ → ℕ := cellAt lo_edge lo_cells

/-- The weight around a point on the axis, on the scale of a transfer (`leg = 0`) or of a leg. -/
def weightAt (leg : ℕ) (σ : ℝ) (x : Space) : ℝ :=
  lo_weight (cellOf (‖x + σ • polarAxis‖ / √(4 - leg : ℕ)))

/-- The matrices of the weight at the node `j`. -/
def gramAt (leg j : ℕ) : Blocks := gramOf (weightAt leg (lo_node j / (leg + 1 : ℕ)))

theorem gramAt_comm (leg j m : ℕ) (b c : Subshell) : gramAt leg j m c b = gramAt leg j m b c := by
  simp only [gramAt, gramOf, Oscillator.product, mul_comm (orbital b.1 ..)]

/-- The first of two sums that give the matrices of the weight in fixed point. It runs over the
weight's multipoles, with Gaunt's coefficients. -/
def angular (leg j : ℕ) : Slot → ℕ := fun (y, n) =>
  if n + (y.u + y.v) ≤ lo_top then shortDot lo_fixed_matrix (lo_fixed_overlap leg j) (y.u + 1)
    (lo_row 10 5 y.u y.v 0 y.h) (lo_row 16 (y.u + y.v) 0 0 0 n + (y.v - y.u) / 2)
  else lo_zero

/-- The pairs of subshells whose products we tabulate. -/
abbrev InOrder (b c : Subshell) : Prop := b.2 ≤ c.2 ∧ b.1 + b.2 ≤ lo_order ∧ c.1 + c.2 ≤ lo_order

/-- Six times the coefficient `n` in the product of two radial functions, in fixed point. -/
abbrev fixedProduct (b c : Subshell) (n : ℕ) : ℕ :=
  lo_fixed_product (lo_row 18 c.1 b.2 c.2 0 b.1 + n)

/-- An entry of the weight's matrices in fixed point, divided by `2 * lo_boost`. It is the sum of
`angular` times `fixedProduct`. -/
def element (leg j m : ℕ) (b c : Subshell) : ℕ :=
  longDot (filled 15 (angular leg j)) lo_fixed_product (b.1 + c.1 + 1) (lo_row 15 m b.2 c.2 0 0)
    (lo_row 18 c.1 b.2 c.2 0 b.1)

/-- The checker skips the multipoles that parity or the triangle rule forbid. -/
theorem IsLaidOut.withinUlps_angular (H : IsLaidOut) {l₁ l₂ m n : ℕ} (leg j : ℕ)
    (h : (m ≤ l₁ ∧ l₁ ≤ l₂ ∧ l₂ ≤ lo_order) ∧ n + (l₁ + l₂) ≤ lo_top) :
    WithinUlps (stored 15 (angular leg j) (⟨m, l₁, l₂, 0, 0⟩, n))
      (∑ l ∈ range (lo_top + 1), gaunt l l₁ l₂ 0 m m * lo_overlap leg j l n (l₁ + l₂))
      (50 * 5) := by
  have := And.intro H.top_le (le_padded (lo_top + 1 - (l₁ + l₂)))
  --> this : (lo_top = 2 * lo_order ∧ 3 ≤ lo_order ∧ lo_order ≤ 49) ∧ lo_top + 1 - (l₁ + l₂) ≤ lo_padded (lo_top + 1 - (l₁ + l₂))
  rw [H.stored_eq (by simp [Holds]; omega), angular, ite_eq_left h.2, shortDot_eq,
    ← sum_of_injOn (s := range (l₁ + 1)) (thirdDegree l₁ l₂) (by simp [Set.InjOn, thirdDegree])
      (fun k hk => by grind [thirdDegree]) ?_ fun _ _ => rfl]
  · refine .sum (n' := l₁ + 1) 50 fun k hk => ?_
    --> k : ℕ;  hk : k < l₁ + 1  ⊢ (long)
    have holds : Holds 16 (⟨l₁ + l₂, 0, 0, 0, n⟩, (l₂ - l₁) / 2 + k) := by simp [Holds]; /-> ⊢ n + (l₁ + l₂) ≤ lo_top ∧ 2 * ((l₂ - l₁) / 2 + k) ≤ l₁ + l₂ -/ omega
    have index : (l₁ + l₂) % 2 + 2 * ((l₂ - l₁) / 2 + k) = thirdDegree l₁ l₂ k := by
      unfold thirdDegree
      --> ⊢ (l₁ + l₂) % 2 + 2 * ((l₂ - l₁) / 2 + k) = max l₁ l₂ - min l₁ l₂ + 2 * k
      omega
    simp only [add_assoc, lo_fixed_overlap, H.indices holds, index]
    --> ⊢ WithinUlps (lo_times (lo_fixed_matrix (lo_row 10 5 l₁ l₂ 0 m + k)) (lo_round (lo_overlap leg j (thirdDegree l₁ l₂ k) n (l₁ + l₂)))) (gaunt (thirdDegree l₁ l₂ k) l₁ l₂ 0 ↑m ↑m * lo_overlap leg j (thirdDegree l₁ l₂ k) n (l₁ + l₂)) 5
    rw [(H.fixed_gaunt (by omega)).1]
    --> ⊢ WithinUlps (lo_times (lo_round (gaunt (thirdDegree l₁ l₂ k) l₁ l₂ 0 ↑m ↑m)) …) … 5
    exact (WithinUlps.round _).times (.round _)
  --> ⊢ ∀ i ∈ range (lo_top + 1), i ∉ thirdDegree l₁ l₂ '' ↑(range (l₁ + 1)) → gaunt i l₁ l₂ 0 ↑m ↑m * lo_overlap leg j i n (l₁ + l₂) = 0
  · intro l _ out
    --> l : ℕ;  a✝ : l ∈ range (lo_top + 1);  out : l ∉ thirdDegree l₁ l₂ '' ↑(range (l₁ + 1))
    --> ⊢ gaunt l l₁ l₂ 0 ↑m ↑m * lo_overlap leg j l n (l₁ + l₂) = 0
    rw [gaunt_eq_zero_of_not_isTriad fun _ => out ⟨(l + l₁ - l₂) / 2, by simp [thirdDegree]; /-> x✝ : IsTriad l l₁ l₂  ⊢ (l + l₁ - l₂) / 2 ≤ l₁ ∧ max l₁ l₂ - min l₁ l₂ + 2 * ((l + l₁ - l₂) / 2) = l -/ omega⟩,
      zero_mul]

theorem IsLaidOut.fixedProduct_eq (H : IsLaidOut) {b c : Subshell} {n : ℕ} (h : InOrder b c)
    (hn : n < lo_padded (b.1 + c.1 + 1)) : fixedProduct b c n = lo_product b.1 b.2 c.1 c.2 n := by
  have holds : Holds 18 (⟨c.1, b.2, c.2, 0, b.1⟩, n) :=
    ⟨rfl, h, hn.trans_le (lo_padded_mono (by omega))⟩
  simp only [fixedProduct, lo_fixed_product, H.indices holds]

/-- A crude bound on the norm of a product of two orbitals. -/
theorem l2Norm_product_le {m : ℕ} {b c : Subshell} (hb : b ∈ keptSubshells 49 m)
    (hc : c ∈ keptSubshells 49 m) : l2Norm (product b c m m) ≤ 100 := by
  rw [mem_keptSubshells] at hb hc
  --> hb : m ≤ b.2 ∧ b.1 + b.2 ≤ 49;  hc : m ≤ c.2 ∧ c.1 + c.2 ≤ 49
  have wave := isWave_product (d := 98) (b := b) (c := c) (by omega) (by omega) m m
  --> wave : IsWave (2 * 98) (product b c ↑m ↑m)
  have other := ((hasIntegral_orbital_sq (m := m) hc.1 c.1).comp_smul (√2)⁻¹).const_mul (10 ^ 2)
  --> other : HasIntegral (fun x => 10 ^ 2 * orbital c.1 c.2 (↑m) ((√2)⁻¹ • x) ^ 2) (10 ^ 2 * (1 / |(√2)⁻¹| ^ 3))
  refine sqrt_le_iff.2 ⟨by norm_num, (wave.decays.sq.hasIntegral.le other fun x => ?_).trans ?_⟩
  --> x : Space  ⊢ product b c (↑m) (↑m) x ^ 2 ≤ 10 ^ 2 * orbital c.1 c.2 (↑m) ((√2)⁻¹ • x) ^ 2
  · grw [Oscillator.product, mul_pow, ← sq_abs, abs_orbital_le (m := m) (by omega) hb.1]
  --> ⊢ 10 ^ 2 * (1 / |(√2)⁻¹| ^ 3) ≤ 100 ^ 2
  · grw [abs_of_pos (by positivity), inv_pow, div_inv_eq_mul, sqrt_two_lt_three_halves]
    --> ⊢ 10 ^ 2 * (1 * (3 / 2) ^ 3) ≤ 100 ^ 2
    norm_num

namespace HasWeight

variable (H : HasWeight) {leg j n l : ℕ} {σ : ℝ}
include H

theorem node_mem (j : ℕ) : 0 ≤ lo_node j ∧ lo_node j ≤ lo_spacing * j := by
  have := H.spacing_pos
  --> this : 0 < lo_spacing
  cases j <;> simp [lo_node, this]
  --> ⊢ 0 ≤ 2⁻¹ + ↑n✝ ∧ 2⁻¹ + ↑n✝ ≤ ↑n✝ + 1
  exact ⟨by positivity, by linarith⟩

theorem weight_pos (r : ℝ) : 0 < lo_weight (cellOf r) := (H.weight_mem _ cellAt_lt).1

theorem abs_weight_le (r : ℝ) : |lo_weight (cellOf r)| ≤ (2 * lo_boost : ℕ) :=
  (abs_of_pos (H.weight_pos r)).trans_le (H.weight_mem _ cellAt_lt).2

theorem boost_pos : 0 < 2 * lo_boost :=
  Nat.cast_pos.1 ((H.weight_pos 0).trans_le (le_of_abs_le (H.abs_weight_le 0)))

/-! ### The overlaps with the orbitals -/

theorem ball_radius_pos (hl : leg < 2) {c : ℕ} (hc : c ∈ range lo_cells) :
    0 < lo_ball_radius leg c :=
  mul_pos (by simp; omega) (H.edges.pos hc)

theorem isAxial (hl : leg < 2) (hσ : 0 ≤ σ) : IsAxialWeight (weightAt leg σ) :=
  H.edges.isAxialWeight lo_weight (by simp; omega) hσ

theorem hasGram (hl : leg < 2) (j : ℕ) :
    HasGram (fun z => weightAt leg (lo_node j / (leg + 1 : ℕ)) (√2 • z)) (gramAt leg j) :=
  (H.isAxial hl (by positivity [(H.node_mem j).1])).hasGram

/-- The checker sums over the balls first. -/
theorem hankel_mul_shifted (hl : leg < 2) (i : ℕ) :
    lo_hankel l n i * lo_shifted leg j l i =
      ∑ c ∈ range lo_cells, lo_jump c *
        ballIntegrand n l (lo_node j / (leg + 1 : ℕ)) (lo_ball_radius leg c) (lo_radius i) := by
  simp only [lo_shifted, lo_spectrum, mul_sum]
  --> ⊢ ∑ i_1 ∈ range lo_cells, lo_hankel l n i * (lo_bessel l (lo_node j / ↑(leg + 1) / 2 * lo_radius i) * if lo_jump i_1 = 0 then 0 else lo_jump i_1 * lo_ball_transform (lo_ball_radius leg i_1) (lo_radius i)) = …
  refine sum_congr rfl fun c hc => ?_
  --> c : ℕ;  hc : c ∈ range lo_cells
  --> ⊢ lo_hankel l n i * (… * if lo_jump c = 0 then 0 else lo_jump c * lo_ball_transform (lo_ball_radius leg c) (lo_radius i)) = …
  have node := (H.node_mem j).1
  --> node : 0 ≤ lo_node j
  have ball := H.ball_radius_pos hl hc
  --> ball : 0 < lo_ball_radius leg c
  have radius : 0 < lo_radius i := mul_pos H.radii.2.1 (by positivity)
  rw [ite_eq_right_iff.2 (by simp +contextual), lo_ball_transform, lo_bessel_eq (by positivity),
    lo_bessel_eq (by positivity), bessel.eq_1 1, lo_hankel, lo_radial_eq, ballIntegrand]
  field

/-- The integrands are entire, so the midpoint rule is extremely accurate. -/
theorem abs_sum_integral_sub_le (hl : leg < 2) (hj : j < lo_active) (hn : n < lo_products l) :
    |(∑ c ∈ range lo_cells, lo_jump c *
          ∫ r in .Ioi 0, ballIntegrand n l (lo_node j / (leg + 1 : ℕ)) (lo_ball_radius leg c) r) -
        lo_radius_spacing * ∑ i ∈ range lo_radii, lo_hankel l n i * lo_shifted leg j l i| ≤
      1e-24 := by
  obtain ⟨count, step, height⟩ := H.radii
  --> count : 0 < lo_radii;  step : 0 < lo_radius_spacing;  height : 0 < lo_radius_height
  have near : |lo_node j / (leg + 1 : ℕ)| ≤ lo_spacing * lo_active := by
    obtain ⟨low, high⟩ := H.node_mem j
    --> low : 0 ≤ lo_node j;  high : lo_node j ≤ lo_spacing * ↑j
    have := H.spacing_pos
    --> this : 0 < lo_spacing
    grw [abs_of_nonneg (by positivity), div_le_self low (by simp), high, hj]
  simp only [H.hankel_mul_shifted hl]
  --> ⊢ |… - lo_radius_spacing * ∑ x ∈ range lo_radii, ∑ c ∈ range lo_cells, lo_jump c * ballIntegrand n l (lo_node j / ↑(leg + 1)) (lo_ball_radius leg c) (lo_radius x)| ≤ 1e-24
  rw [sum_comm, mul_sum, ← sum_sub_distrib]
  --> ⊢ |∑ x ∈ range lo_cells, ((lo_jump x * ∫ (r : ℝ) in Set.Ioi 0, ballIntegrand n l (lo_node j / ↑(leg + 1)) (lo_ball_radius leg x) r) - lo_radius_spacing * ∑ x_1 ∈ range lo_radii, lo_jump x * ballIntegrand n l (lo_node j / ↑(leg + 1)) (lo_ball_radius leg x) (lo_radius x_1))| ≤ 1e-24
  refine (norm_sum_le_of_le (E := ℝ) _ fun c hc => ?_).trans (H.balls leg hl)
  --> c : ℕ;  hc : c ∈ range lo_cells
  --> ⊢ ‖(lo_jump c * ∫ (r : ℝ) in Set.Ioi 0, ballIntegrand n l (lo_node j / ↑(leg + 1)) (lo_ball_radius leg c) r) - lo_radius_spacing * ∑ x ∈ range lo_radii, lo_jump c * ballIntegrand n l (lo_node j / ↑(leg + 1)) (lo_ball_radius leg c) (lo_radius x)‖ ≤ |lo_jump c| * lo_ball_error (lo_ball_radius leg c)
  have strip {Y} (hY : 0 < Y) := inStrip_ballIntegrand (n := n) (l := l) (d := 2 * lo_top)
    (by unfold lo_products lo_radials at hn; omega) near (H.ball_radius_pos hl hc).le hY
  --> strip : ∀ {Y : ℝ}, 0 < Y → InStrip Y (fun r => ballGrowth (2 * lo_top) (lo_spacing * ↑lo_active) (lo_ball_radius leg c) Y * rexp (-0.14 * r ^ 2)) (ballIntegrand n l (lo_node j / ↑(leg + 1)) (lo_ball_radius leg c))
  rw [← mul_sum, mul_left_comm, ← mul_sub, norm_mul]
  --> ⊢ ‖lo_jump c‖ * ‖(∫ (r : ℝ) in Set.Ioi 0, …) - lo_radius_spacing * ∑ i ∈ range lo_radii, ballIntegrand n l (lo_node j / ↑(leg + 1)) (lo_ball_radius leg c) (lo_radius i)‖ ≤ …
  exact mul_le_mul_of_nonneg_left ((strip height).midpoint ballIntegrand_neg (by norm_num) step
    count fun x _ => (strip (Y := 0.1) (by norm_num)).abs_le x) (abs_nonneg _)

/-- The checker knows the overlaps of the weight far better than its fixed point can tell. -/
theorem abs_moment_sub_le (hl : leg < 2) (hj : j < lo_active) (top : l ≤ lo_top)
    (hn : n < lo_products l) :
    |lo_moment leg j l n - overlapWith (weightAt leg (lo_node j / (leg + 1 : ℕ))) n l 0| ≤
      1e-22 := by
  have factor : |(-1) ^ (n + l) * √(2 * l + 1) * √(4 * π)| ≤ 100 := by
    refine abs_le_of_sq_le_sq ?_ (by norm_num)
    --> ⊢ ((-1) ^ (n + l) * √(2 * ↑l + 1) * √(4 * π)) ^ 2 ≤ 100 ^ 2
    grw [mul_pow, mul_pow, sq_sqrt (by positivity), sq_sqrt (by positivity), pow_right_comm,
      neg_one_sq, pi_le_four, one_pow, show l ≤ 98 by have := H.top_le; /-> this : lo_top = 2 * lo_order ∧ 3 ≤ lo_order ∧ lo_order ≤ 49 -/ omega]
    --> ⊢ 1 * (2 * ↑98 + 1) * (4 * 4) ≤ 100 ^ 2
    norm_num
  rw [show overlapWith (weightAt leg _) n l 0 = _ from
      H.edges.overlapWith_eq lo_weight (by simp; omega) (by positivity [(H.node_mem j).1]) 0,
    lo_moment, ite_eq_left hn, harmonic_polarAxis, ite_eq_left rfl, lo_radial_eq, Nat.cast_succ,
    Nat.cast_mul, Nat.cast_two, abs_sub_comm, ← mul_sub, add_sub_add_left_eq_sub]
  --> ⊢ |(-1) ^ (n + l) * √(2 * ↑l + 1) * √(4 * π) * ((∑ c ∈ range lo_cells, (lo_weight c - lo_weight (c + 1)) * ∫ (r : ℝ) in Set.Ioi 0, ballIntegrand n l (lo_node j / ↑(leg + 1)) (√↑(4 - leg) * lo_edge (c + 1)) r) - lo_radius_spacing * ∑ i ∈ range lo_radii, lo_hankel l n i * lo_shifted leg j l i)| ≤ 1e-22
  exact (norm_mul_le_of_le (α := ℝ) factor (H.abs_sum_integral_sub_le hl hj hn)).trans (by norm_num)

/-! ### The products of two radial functions -/

variable {m : ℕ} {b c : Subshell}

/-- The radial functions are almost exactly orthonormal under the rule, so it finds the coefficients
with a tiny relative error. -/
theorem near_fixedProduct (h : InOrder b c) (hn : n < b.1 + c.1 + 1) :
    Near (fixedProduct b c n) (6 * narrowCoeff b c n)
      ((1 : ℕ) * lo_ulp + 1e-24 * ∑ k ∈ range (b.1 + c.1 + 1), |6 * narrowCoeff b c k|) := by
  have top := H.top_le
  --> top : lo_top = 2 * lo_order ∧ 3 ≤ lo_order ∧ lo_order ≤ 49
  rw [H.fixedProduct_eq h (hn.trans_le (le_padded _)), lo_product, ite_eq_left (by omega),
    mul_sum _ _ 1e-24]
  --> ⊢ Near (lo_round (6 * ∑ p ∈ range (lo_top + 1), lo_rule (b.2 + c.2) n p * (lo_wide b.2 b.1 p * lo_wide c.2 c.1 p))) (6 * narrowCoeff b c n) (↑1 * lo_ulp + ∑ i ∈ range (b.1 + c.1 + 1), 1e-24 * |6 * narrowCoeff b c i|)
  refine (WithinUlps.round _).trans <| le_of_eq_of_le (congrArg _ ?_) <|
    (abs_sum_le_sum_abs ..).trans <| sum_le_sum fun k hk =>
      (abs_mul ..).trans_le <| mul_le_mul_of_nonneg_right
        (H.orthonormal (b.2 + c.2) (by omega) n (by omega) k (by grind only [mem_range]))
        (abs_nonneg _)
  --> ⊢ 6 * … - 6 * narrowCoeff b c n = ∑ i ∈ range (b.1 + c.1 + 1), (∑ p ∈ range (lo_top + 1), lo_rule (b.2 + c.2) n p * lo_at_point (b.2 + c.2) i p - if n = i then 1 else 0) * (6 * narrowCoeff b c i)
  simp only [lo_wide, lo_at_point, lo_radial_eq, radial_mul_radial (Nat.lt_add_one _), sub_mul,
    sum_sub_distrib, mul_sum, sum_mul]
  --> ⊢ ∑ x ∈ range (lo_top + 1), ∑ i ∈ range (b.1 + c.1 + 1), 6 * (lo_rule (b.2 + c.2) n x * (narrowCoeff b c i * radial i (b.2 + c.2) (lo_point x))) - 6 * narrowCoeff b c n = ∑ x ∈ range (b.1 + c.1 + 1), ∑ i ∈ range (lo_top + 1), lo_rule (b.2 + c.2) n i * radial x (b.2 + c.2) (lo_point i) * (6 * narrowCoeff b c x) - ∑ x ∈ range (b.1 + c.1 + 1), (if n = x then 1 else 0) * (6 * narrowCoeff b c x)
  exact congrArg₂ _ (sum_comm.trans (by congr! 2; ring)) (by simp [hn])

/-- The computed coefficients have a moderate sum, and hence so have the true ones. -/
theorem sum_narrowCoeff_le (h : InOrder b c) :
    ∑ n ∈ range (b.1 + c.1 + 1), |6 * narrowCoeff b c n| ≤ 5.1 := by
  have top := H.top_le
  --> top : lo_top = 2 * lo_order ∧ 3 ≤ lo_order ∧ lo_order ≤ 49
  have checked := H.products c.2 (by omega) b.2 (by omega) c.1 (by omega) b.1 (by omega)
  --> checked : ∑ n ∈ range (b.1 + c.1 + 1), |lo_value (lo_fixed_product (lo_row 18 c.1 b.2 c.2 0 b.1 + n))| ≤ 5
  have all := sum_le_sum fun n hn => (abs_sub_abs_le_abs_sub ..).trans <|
    (abs_sub_comm ..).trans_le <| H.near_fixedProduct h (mem_range.1 hn) <| valid_of_abs_lt <|
    ((single_le_sum (fun _ _ => abs_nonneg _) hn).trans checked).trans_lt (by norm_num)
  --> all : ∑ i ∈ range (b.1 + c.1 + 1), (|6 * narrowCoeff b c i| - |lo_value (fixedProduct b c i)|) ≤ ∑ i ∈ range (b.1 + c.1 + 1), (↑1 * lo_ulp + 1e-24 * ∑ k ∈ range (b.1 + c.1 + 1), |6 * narrowCoeff b c k|)
  rw [sum_sub_distrib, sum_const, card_range, lo_ulp_eq] at all
  --> all : ∑ x ∈ range (b.1 + c.1 + 1), |6 * narrowCoeff b c x| - ∑ x ∈ range (b.1 + c.1 + 1), |lo_value (fixedProduct b c x)| ≤ (b.1 + c.1 + 1) • (↑1 * (2 ^ 56)⁻¹ + …)
  replace all := all.trans (nsmul_le_nsmul_left (m := 99) (by positivity) (by omega))
  --> all : ∑ x ∈ range (b.1 + c.1 + 1), |6 * narrowCoeff b c x| - ∑ x ∈ range (b.1 + c.1 + 1), |lo_value (fixedProduct b c x)| ≤ 99 • (↑1 * (2 ^ 56)⁻¹ + 1e-24 * ∑ k ∈ range (b.1 + c.1 + 1), |6 * narrowCoeff b c k|)
  push_cast [nsmul_eq_mul, fixedProduct] at all
  --> all : … - ∑ x ∈ range (b.1 + c.1 + 1), |lo_value (lo_fixed_product (lo_row 18 c.1 b.2 c.2 0 b.1 + x))| ≤ 99 * (1 * (2 ^ 56)⁻¹ + …)
  linarith

theorem withinUlps_fixedProduct (h : InOrder b c) (hn : n < b.1 + c.1 + 1) :
    WithinUlps (fixedProduct b c n) (6 * narrowCoeff b c n) 2 :=
  (H.near_fixedProduct h hn).mono rfl (by grw [H.sum_narrowCoeff_le h]; /-> ⊢ ↑1 * lo_ulp + 1e-24 * 5.1 ≤ ↑2 * lo_ulp -/ norm_num [lo_ulp_eq])

/-! ### The matrices -/

variable (hl : leg < 2) (hj : j < lo_active) (hb : b ∈ keptSubshells lo_order m)
  (hc : c ∈ keptSubshells lo_order m)
include hl hj hb hc

/-- The error of the quadrature is far below those of rounding. -/
theorem abs_rule_sub_le :
    |∑ p ∈ range (lo_top + 1), lo_point_root p ^ 2 * ∑ l ∈ range (lo_top + 1),
        multipole (product b c m m) l 0 (lo_point p) * lo_multipole leg j l p -
      ∫ x, weightAt leg (lo_node j / (leg + 1 : ℕ)) x * product b c m m x| ≤ 30 * lo_ulp := by
  rw [mem_keptSubshells] at hb hc
  --> hb : m ≤ b.2 ∧ b.1 + b.2 ≤ lo_order;  hc : m ≤ c.2 ∧ c.1 + c.2 ≤ lo_order
  have top := H.top_le
  --> top : lo_top = 2 * lo_order ∧ 3 ≤ lo_order ∧ lo_order ≤ 49
  refine ((H.isAxial hl (by positivity [(H.node_mem j).1])).abs_rule_sub_le (δ := 1e-22 + 1e-22)
    (isWave_product (d := lo_top) (by omega) (by omega) m m) (fun l _ r => ?_)
    fun l le n hn => ?_).trans ?_
  --> l : ℕ;  x✝ : l > lo_top;  r : ℝ  ⊢ multipole (product b c ↑m ↑m) l 0 r = 0
  · rw [multipole_product, gaunt_eq_zero_of_not_isTriad (by omega), zero_mul]
  --> l : ℕ;  le : l ≤ lo_top;  n : ℕ;  hn : n ∈ radialIndices (2 * lo_top) l
  --> ⊢ |∑ p ∈ range (lo_top + 1), lo_point_root p ^ 2 * radial n l (lo_point p) * lo_multipole leg j l p - overlapWith (weightAt leg (lo_node j / ↑(leg + 1))) n l 0| ≤ 1e-22 + 1e-22
  · have checked := H.multipoles leg hl j hj l (by omega) n (mem_range.1 hn)
    --> checked : |∑ p ∈ range (lo_top + 1), lo_rule l n p * lo_multipole leg j l p - lo_moment leg j l n| ≤ 1e-22
    simp only [lo_rule, lo_at_point, lo_radial_eq] at checked
    --> checked : |∑ x ∈ range (lo_top + 1), lo_point_root x ^ 2 * radial n l (lo_point x) * lo_multipole leg j l x - lo_moment leg j l n| ≤ 1e-22
    exact (abs_sub_le ..).trans (add_le_add checked (H.abs_moment_sub_le hl hj le (mem_range.1 hn)))
  --> ⊢ (↑lo_top + 1) ^ 2 * l2Norm (product b c ↑m ↑m) * (1e-22 + 1e-22) ≤ 30 * lo_ulp
  · grw [l2Norm_product_le (by simp; omega) (by simp; omega), show lo_top ≤ 98 by omega]
    --> ⊢ (↑98 + 1) ^ 2 * 100 * (1e-22 + 1e-22) ≤ 30 * lo_ulp
    norm_num [lo_ulp_eq]

/-- **The matrices of the weight in fixed point** are right to 2000 units in the last place. -/
theorem withinUlps_element (le : b.2 ≤ c.2) :
    WithinUlps (element leg j m b c) (gramAt leg j m b c / (2 * lo_boost : ℕ)) 2000 := by
  have large : 1 ≤ √2 ^ 3 * (2 * lo_boost : ℕ) :=
    one_le_mul_of_one_le_of_one_le (one_le_pow₀ (by simp)) (Nat.one_le_cast.2 H.boost_pos)
  have rule := (div_le_self (abs_nonneg _) (large.trans (le_abs_self _))).trans
    (H.abs_rule_sub_le hl hj hb hc)
  --> rule : |∑ p ∈ range (lo_top + 1), lo_point_root p ^ 2 * ∑ l ∈ range (lo_top + 1), multipole (product b c ↑m ↑m) l 0 (lo_point p) * lo_multipole leg j l p - ∫ (x : Space), weightAt leg (lo_node j / ↑(leg + 1)) x * product b c (↑m) (↑m) x| / |√2 ^ 3 * ↑(2 * lo_boost)| ≤ 30 * lo_ulp
  rw [← abs_div, sub_div] at rule
  --> rule : |(∑ p ∈ range (lo_top + 1), …) / (√2 ^ 3 * ↑(2 * lo_boost)) - (∫ (x : Space), …) / (√2 ^ 3 * ↑(2 * lo_boost))| ≤ 30 * lo_ulp
  rw [mem_keptSubshells] at hb hc
  --> hb : m ≤ b.2 ∧ b.1 + b.2 ≤ lo_order;  hc : m ≤ c.2 ∧ c.1 + c.2 ≤ lo_order
  have top := H.top_le
  --> top : lo_top = 2 * lo_order ∧ 3 ≤ lo_order ∧ lo_order ≤ 49
  have ulp := lo_ulp_pos
  --> ulp : 0 < lo_ulp
  have h : InOrder b c := ⟨le, hb.2, hc.2⟩
  have dot : Near (element leg j m b c) _ _ :=
    near_longDot (fun n hn =>
        Near.product (H.withinUlps_angular leg j (by lia)) (H.withinUlps_fixedProduct h hn))
      fun n hn _ => (H.fixedProduct_eq h hn).trans (ite_eq_right (by omega))
  --> dot : Near (element leg j m b c) (∑ k ∈ range (b.1 + c.1 + 1), (∑ l ∈ range (lo_top + 1), gaunt l b.2 c.2 0 ↑m ↑m * lo_overlap leg j l k (b.2 + c.2)) * (6 * narrowCoeff b c k)) (∑ k ∈ range (b.1 + c.1 + 1), (↑(50 * 5) * lo_ulp * |6 * narrowCoeff b c k| + 2 * (↑2 * lo_ulp)) + ↑(lo_stretches (b.1 + c.1 + 1)) * (32 * lo_ulp))
  refine ((dot.mono ?_ le_rfl).trans rule).mono (div_div ..) ?_
  --> ⊢ (∑ p ∈ range (lo_top + 1), lo_point_root p ^ 2 * ∑ l ∈ range (lo_top + 1), multipole (product b c ↑m ↑m) l 0 (lo_point p) * lo_multipole leg j l p) / (√2 ^ 3 * ↑(2 * lo_boost)) = ∑ k ∈ range (b.1 + c.1 + 1), (∑ l ∈ range (lo_top + 1), gaunt l b.2 c.2 0 ↑m ↑m * lo_overlap leg j l k (b.2 + c.2)) * (6 * narrowCoeff b c k)
  · -- The checker takes the three sums in the opposite order.
    simp only [multipole_product, radial_mul_radial (Nat.lt_add_one _), lo_overlap, lo_rule,
      lo_at_point, lo_radial_eq, sum_mul, mul_sum, sum_div]
    refine (sum_comm.trans sum_comm_cycle).trans ?_
    congr! 3
    --> a✝² : x✝² ∈ range (b.1 + c.1 + 1);  a✝¹ : x✝¹ ∈ range (lo_top + 1);  a✝ : x✝ ∈ range (lo_top + 1)
    --> ⊢ lo_point_root x✝ ^ 2 * (gaunt x✝¹ b.2 c.2 0 ↑m ↑m * (narrowCoeff b c x✝² * radial x✝² (b.2 + c.2) (lo_point x✝)) * lo_multipole leg j x✝¹ x✝) / (√2 ^ 3 * ↑(2 * lo_boost)) = gaunt x✝¹ b.2 c.2 0 ↑m ↑m * (lo_point_root x✝ ^ 2 * radial x✝² (b.2 + c.2) (lo_point x✝) * lo_multipole leg j x✝¹ x✝ / (√2 ^ 3 * ↑(2 * lo_boost)) / 6) * (6 * narrowCoeff b c x✝²)
    ring
  -- Add up the errors of the angular sums, the coefficients, their products and the rule.
  --> ⊢ ∑ k ∈ range (b.1 + c.1 + 1), (↑(50 * 5) * lo_ulp * |6 * narrowCoeff b c k| + 2 * (↑2 * lo_ulp)) + ↑(lo_stretches (b.1 + c.1 + 1)) * (32 * lo_ulp) + 30 * lo_ulp ≤ ↑2000 * lo_ulp
  · grw [sum_add_distrib, ← mul_sum, H.sum_narrowCoeff_le h, sum_const, card_range, nsmul_eq_mul,
      lo_stretches, show b.1 + c.1 ≤ 98 by omega]
    --> ⊢ ↑(50 * 5) * lo_ulp * 5.1 + ↑(98 + 1) * (2 * (↑2 * lo_ulp)) + ↑((98 + 1 + 15) / 16) * (32 * lo_ulp) + 30 * lo_ulp ≤ ↑2000 * lo_ulp
    norm_num [lo_ulp_eq]

end HasWeight

end Jellium.Parquet

end

end Jellium.Lower.Parquet.Gram

section Jellium.Lower.Parquet.Certificate

/-!
# The squares that the data describe

The data list the coefficients of five kernels. Rotations lead from these to the factors and the
linear terms in each channel.

* `squares` is the certificate, and `HasWeight.isValid` lets us apply the general theorem to it.
* `IsLaidOut.isRotated` and `IsLaidOut.isRotated_leg` say that the checker's tables stand for its
  kernels.
* `IsRotated.hasMass` bounds the *mass* of a kernel. This is a norm in which high degrees count
  more, and it limits the kernel's growth off the real line.
-/

open Finset MeasureTheory Numerics Jellium.Oscillator
open scoped Shortcuts

noncomputable section

namespace Jellium.Parquet

variable {T : Table} {f : Triple → ℝ} {ε ε' : ℝ} {n n' c : ℕ}

/-- The checker sums a series through the ratios of its polynomials, which keeps its balls
narrow. -/
theorem lo_series_from_eq {t count : ℕ} {s ratio : ℝ}
    (next : monicLaguerre 0 (-1) (n + 1) s = ratio * monicLaguerre 0 (-1) n s) :
    lo_series_from count t s n (monicLaguerre 0 (-1) n s) ratio =
      ∑ i ∈ range count,
        lo_series t (n + i) * (monicLaguerre 0 (-1) (n + i) s / lo_norm (n + i) 0) := by
  induction count generalizing n ratio with rw [lo_series_from, lo_heat_eq, ite_eq_left_iff, not_or]
  --> ⊢ ¬0 = 0 ∧ ¬ratio = 0 → lo_series_from (0 - 1) t s (n + 1) (ratio * monicLaguerre 0 (-1) n s) (s - ↑(4 * n + 7) - ↑((2 * n + 2) * (2 * n + 3)) / ratio) + lo_series t n * (monicLaguerre 0 (-1) n s / lo_norm n 0) = ∑ i ∈ range 0, …
  | zero => simp
  | succ count ih =>
    --> ih : ∀ {n : ℕ} {ratio : ℝ}, monicLaguerre 0 (-1) (n + 1) s = ratio * monicLaguerre 0 (-1) n s → lo_series_from count t s n (monicLaguerre 0 (-1) n s) ratio = ∑ i ∈ range count, lo_series t (n + i) * (monicLaguerre 0 (-1) (n + i) s / lo_norm (n + i) 0)
    --> ⊢ ¬count + 1 = 0 ∧ ¬ratio = 0 → lo_series_from (count + 1 - 1) t s (n + 1) (ratio * monicLaguerre 0 (-1) n s) (s - ↑(4 * n + 7) - ↑((2 * n + 2) * (2 * n + 3)) / ratio) + lo_series t n * (monicLaguerre 0 (-1) n s / lo_norm n 0) = ∑ i ∈ range (count + 1), …
    intro ⟨_, ne⟩
    --> left✝ : ¬count + 1 = 0;  ne : ¬ratio = 0
    rw [← next, Nat.add_sub_cancel, ih (by rw [monicLaguerre_succ, next]; push_cast; /-> ⊢ (s + -1 * (4 * (↑n + 1) + 2 * 0 + 3)) * (ratio * monicLaguerre 0 (-1) n s) - (-1) ^ 2 * (2 * (↑n + 1) * (2 * (↑n + 1) + 2 * 0 + 1)) * monicLaguerre 0 (-1) n s = (s - (4 * ↑n + 7) - (2 * ↑n + 2) * (2 * ↑n + 3) / ratio) * (ratio * monicLaguerre 0 (-1) n s) -/ field),
      sum_range_succ']
    --> ⊢ ∑ i ∈ range count, lo_series t (n + 1 + i) * (monicLaguerre 0 (-1) (n + 1 + i) s / lo_norm (n + 1 + i) 0) + … = ∑ k ∈ range count, lo_series t (n + (k + 1)) * (monicLaguerre 0 (-1) (n + (k + 1)) s / lo_norm (n + (k + 1)) 0) + lo_series t (n + 0) * (monicLaguerre 0 (-1) (n + 0) s / lo_norm (n + 0) 0)
    simp only [add_right_comm n 1, ← add_assoc, add_zero]

theorem lo_series_at_eq (t : ℕ) (s : ℝ) : lo_series_at t s = series lo_top (lo_series t) s := by
  rw [lo_series_at, ← show monicLaguerre 0 (-1) 0 s = 1 by simp,
    lo_series_from_eq (by rw [monicLaguerre_succ]; push_cast; /-> ⊢ (s + -1 * (4 * 0 + 2 * 0 + 3)) * monicLaguerre 0 (-1) 0 s - (-1) ^ 2 * (2 * 0 * (2 * 0 + 2 * 0 + 1)) * monicLaguerre 0 (-1) 0 s = (s - 3) * monicLaguerre 0 (-1) 0 s -/ ring)]
  --> ⊢ (∑ i ∈ range (lo_top + 1), lo_series t (0 + i) * (monicLaguerre 0 (-1) (0 + i) s / lo_norm (0 + i) 0)) * lo_gauss s = series lo_top (lo_series t) s
  simp only [series, profile_eq, sum_mul, mul_assoc, zero_add]
  --> ⊢ ∑ x ∈ range (lo_top + 1), lo_series t x * (monicLaguerre 0 (-1) x s / lo_norm x 0 * lo_gauss s) = ∑ x ∈ range (lo_top + 1), lo_series t x * (monicLaguerre 0 (-1) x s / √(radialNorm x 0) * gauss s)
  rfl

/-- The parameters of the midpoint rule in the transfer. -/
def sampling : Sampling := ⟨lo_order, lo_mass, lo_bound, lo_height, lo_spacing, lo_nodes⟩

/-- The assertions about the growth of our functions off the real line. -/
structure IsSampled : Prop extends HasWeight where
  /-- The parameters of the midpoint rule are admissible. -/
  nodes : sampling.IsValid
  /-- The weight obeys the bound that the rule assumes. -/
  boost_le : (2 * lo_boost : ℕ) ≤ lo_bound
  /-- The plasmon's amplitude obeys the bound that the rule assumes. -/
  waves_le : ∑ i ∈ range lo_waves, |lo_wave i| ≤ lo_bound
  /-- The series for the self-energy has moderate coefficients. -/
  series_le : ∑ n ∈ range (lo_top + 1), |lo_series 0 n| ≤ lo_bound * lo_mass ^ 2
  /-- Two choices of Mehler's parameter, each with the height of a strip. -/
  taus : ∀ i < 2, 0 < lo_tau i ∧ lo_tau i < 1 ∧ 0 < lo_tau_height i

theorem lo_species_mem : (lo_species : ℝ) = 1 ∨ (lo_species : ℝ) = 2 := mod_cast ite_eq_or_eq ..

/-- **Our certificate.** -/
def squares : Squares where
  ν := lo_species
  dressing := given 0
  weight r := lo_weight (cellOf r)
  strength := lo_strength
  shift k := lo_shift (cellOf ‖k‖)
  pair := given 1
  repulsion := synthesis lo_order (repulsionOf (givenCoeffs 1))
  hop := given 2
  offset p := series lo_order lo_mean (‖p‖ ^ 2)
  amplitude := Potential.amplitude
  direct := given 3
  exchange := given 4

@[simp] theorem lo_shift_last : lo_shift lo_cells = 0 := ite_eq_right (lt_irrefl _)

/-- The certificate meets the hypotheses of the general theorem. -/
theorem HasWeight.isValid (H : HasWeight) (potential : Potential.Checks) : squares.IsValid where
  dressing := isScalar_given 0
  pair := isScalar_given 1
  repulsion := isScalar_of_mem (expands_repulsionOf (expands_given 1)).mem
  hop := isScalar_given 2
  direct := isScalar_given 3
  exchange := isScalar_given 4
  weight := isMultiplier_step lo_weight
  inverse := isMultiplier_step (lo_weight ·)⁻¹
  pos := H.weight_pos
  shift := H.edges.decays lo_shift_last
  offset := decays_series ..
  amplitude := potential.decays_amplitude.isMultiplier
  odd := odd_of_expands (expands_given 2) fun a c even => by
    --> ⊢ givenCoeffs 2 a (0, 0) c = 0
    simp [givenCoeffs, lo_given, Table.get, Nat.even_iff.1 even]

/-! ### Operations on tables -/

/-- The part of a kernel that is even in its transfer. -/
def evened (f : Triple → ℝ) (x : Triple) : ℝ := 2⁻¹ * (f x + f (x.1, -x.2))

/-- A tail sees only the part of its linear term that is even in the transfer. -/
theorem tailOf_evened (w : ℝ → ℝ) (f g l : Triple → ℝ) :
    tailOf w f g (evened l) = tailOf w f g l := by
  have odd (c : ℝ) (x y : Space) : -mix c c (x, y) = mix c c (-x, -y) := by
    refine Prod.ext ?_ ?_ <;> dsimp [mix] <;> module
  ext ⟨Q, x, y⟩
  --> Q x y : Space  ⊢ tailOf w f g (evened l) (Q, x, y) = tailOf w f g l (Q, x, y)
  simp only [tailOf, evenPart, mixLast, evened, odd, neg_neg]
  ring

namespace Represents

variable (h : Represents T f ε n)
include h

theorem mono (hε : ε ≤ ε' := by simp) (hn : n ≤ n' := by omega) : Represents T f ε' n' :=
  h.imp fun _ h => ⟨h.1, h.2.mono hε fun _ _ => hn⟩

theorem swap₀₁ :
    Represents (fun n₀ l₀ n₁ l₁ => T n₁ l₁ n₀ l₀) (fun x => f (x.2.1, x.1, x.2.2)) ε n :=
  have ⟨_, hC, h⟩ := h
  ⟨_, hC.swap₀₁, h.comp (fun i => (i.2.1, i.1, i.2.2)) (fun _ hi => ⟨hi, rfl, rfl⟩) (by grind only)⟩

theorem swap₁₂ :
    Represents (fun n₀ l₀ n₁ l₁ n₂ l₂ => T n₀ l₀ n₂ l₂ n₁ l₁)
      (fun x => f (x.1, x.2.2, x.2.1)) ε n :=
  have ⟨_, hC, h⟩ := h
  ⟨_, hC.swap₁₂, h.comp (fun i => (i.1, i.2.2, i.2.1)) (fun _ hi => ⟨hi, rfl, rfl⟩) (by grind only)⟩

/-- The even part has the coefficients with an even `l₀`. -/
protected theorem evened :
    Represents (fun n₀ l₀ n₁ l₁ n₂ l₂ => if l₀ % 2 = 1 then lo_zero else T n₀ l₀ n₁ l₁ n₂ l₂)
      (evened f) ε n := by
  obtain ⟨C, hC, h⟩ := h
  --> C : Coeffs;  hC : Expands lo_order f C
  --> h : Tracks (fun x => True) T.get (fun i => C i.1 i.2.1 i.2.2) ε fun x => n
  have mirror (x : Triple) : f (x.1, -x.2) = f (-x.1, x.2) := by
    simpa using! (isScalar_of_mem hC.mem).invariant (.neg ℝ) (-x.1) x.2.1 x.2.2
  simp +unfoldPartialApp only [evened, mirror]
  --> ⊢ Represents … (fun x => 2⁻¹ * (f x + f (-x.1, x.2))) ε n
  refine ⟨_, (hC.add hC.reflect).const_mul _, h.extend fun i _ => ?_⟩
  --> i : Label;  x✝ : True
  --> ⊢ True ∧ Table.get … i = T.get i ∧ 2⁻¹ * (C i.1 i.2.1 i.2.2 + (-1) ^ i.1.2 * C i.1 i.2.1 i.2.2) = C i.1 i.2.1 i.2.2 ∨ Table.get (fun n₀ l₀ n₁ l₁ n₂ l₂ => if l₀ % 2 = 1 then lo_zero else T n₀ l₀ n₁ l₁ n₂ l₂) i = lo_zero ∧ 2⁻¹ * (C i.1 i.2.1 i.2.2 + (-1) ^ i.1.2 * C i.1 i.2.1 i.2.2) = 0
  rw [neg_one_pow_eq_pow_mod_two]
  --> ⊢ True ∧ … ∧ 2⁻¹ * (C i.1 i.2.1 i.2.2 + (-1) ^ (i.1.2 % 2) * C i.1 i.2.1 i.2.2) = C i.1 i.2.1 i.2.2 ∨ … ∧ 2⁻¹ * (C i.1 i.2.1 i.2.2 + (-1) ^ (i.1.2 % 2) * C i.1 i.2.1 i.2.2) = 0
  exact i.1.2.mod_two_eq_zero_or_one.imp (by simp +contextual [Table.get, ← two_mul])
    (by simp +contextual [Table.get])

end Represents

/-- A table that has only been rounded entry by entry. -/
theorem _root_.Jellium.Oscillator.Expands.represents {C : Coeffs} (h : Expands lo_order f C)
    (near : ∀ a b c, Near (T.get (a, b, c)) (C a b c) ε) (le : ε ≤ n * lo_ulp) :
    Represents T f 0 n :=
  ⟨C, h, .of_withinUlps fun _ _ => (near _ _ _).mono rfl le⟩

theorem near_given (i : ℕ) (a b c : Subshell) :
    Near (Table.get (lo_given i) (a, b, c)) (givenCoeffs i a b c) 0 := .of_eq rfl

theorem represents_given (i : ℕ) : Represents (lo_given i) (given i) 0 0 :=
  (expands_given i).represents (near_given i) (by simp)

theorem Represents.zero (h : Represents T f ε n) : Represents (fun _ _ _ _ _ _ => lo_zero) 0 ε n :=
  .mono (n := 0)
    ⟨fun _ _ _ => 0, ⟨by simp, by simp [synthesis]⟩, .of_withinUlps fun _ _ => .of_eq lo_value_zero⟩
    h.choose_spec.2.nonneg

/-- Before the rotation, the tables of a channel hold its factor and its share of the linear term,
each entry to within two last places. -/
theorem represents_unmixed (hc : c < 3) :
    Represents (lo_unmixed c) (inChannel lo_species squares.dressing c) 0 2 ∧
    Represents (lo_unmixed (c + 3)) (squares.share c) 0 2 := by
  have exchange (i) := (represents_given i).swap₁₂.swap₀₁.mono (ε' := 0) (n' := 2)
  --> exchange : ∀ (i : ℕ), Represents (fun n₀ l₀ n₁ l₁ n₂ l₂ => lo_given i n₁ l₁ n₂ l₂ n₀ l₀) (fun x => given i ((x.2.1, x.1, x.2.2).1, (x.2.1, x.1, x.2.2).2.2, (x.2.1, x.1, x.2.2).2.1)) 0 2
  have pos := lo_ulp_pos.le
  --> pos : 0 ≤ lo_ulp
  have E := expands_given
  --> E : ∀ (i : ℕ), Expands lo_order (given i) (givenCoeffs i)
  unfold lo_unmixed
  interval_cases c <;> simp +decide only [ite_true, ite_false]
  --> hc : 0 < 3
  --> ⊢ Represents (fun n0 l0 n1 l1 n2 l2 => lo_given 0 n0 l0 n2 l2 n1 l1) (inChannel (↑lo_species) squares.dressing 0) 0 2 ∧ Represents (fun n0 l0 n1 l1 n2 l2 => lo_plus (lo_times lo_fixed_strength (lo_given 0 n0 l0 n2 l2 n1 l1)) (lo_plus (lo_given 4 n0 l0 n2 l2 n1 l1) (lo_minus (lo_given 3 n0 l0 n2 l2 n1 l1)))) (squares.share 0) 0 2
  · exact ⟨(represents_given 0).swap₁₂.mono,
      (((E 0).const_mul lo_strength).add ((E 4).sub (E 3))).swap₁₂.represents
        (fun a b c => Near.add ((WithinUlps.round lo_strength).times (n' := 0) (.of_eq rfl))
          ((near_given 4 a c b).add (near_given 3 a c b).neg)) (by simp)⟩
  --> hc : 1 < 3
  --> ⊢ Represents (fun n0 l0 n1 l1 n2 l2 => lo_plus (lo_multiple lo_species (lo_given 0 n1 l1 n0 l0 n2 l2)) (lo_minus (lo_given 0 n1 l1 n2 l2 n0 l0))) (inChannel (↑lo_species) squares.dressing 1) 0 2 ∧ Represents (fun n0 l0 n1 l1 n2 l2 => lo_plus (lo_multiple lo_species (lo_given 3 n1 l1 n0 l0 n2 l2)) (lo_given 4 n1 l1 n2 l2 n0 l0)) (squares.share 1) 0 2
  · exact ⟨(((E 0).swap₀₁.const_mul _).sub (E 0).swap₁₂.swap₀₁).represents
        (fun a b c => ((near_given 0 b a c).multiple _).add (near_given 0 b c a).neg) (by simpa),
      (((E 3).swap₀₁.const_mul _).add (E 4).swap₁₂.swap₀₁).represents
        (fun a b c => ((near_given 3 b a c).multiple _).add (near_given 4 b c a)) (by simpa)⟩
  --> hc : 2 < 3
  --> ⊢ Represents (fun n0 l0 n1 l1 n2 l2 => lo_given 0 n1 l1 n2 l2 n0 l0) (inChannel (↑lo_species) squares.dressing 2) 0 2 ∧ Represents (fun n0 l0 n1 l1 n2 l2 => lo_given 4 n1 l1 n2 l2 n0 l0) (squares.share 2) 0 2
  · exact ⟨exchange 0, exchange 4⟩

/-- The table of the factor of the cubic square (`t = 0`), of the quadratic one (`t = 1`), or of the
linear term, in the channel `c`. For the self-energy, `c = t + 3` has just one factor. -/
def coefficient (c t : ℕ) : Table := fun n₀ l₀ n₁ l₁ n₂ l₂ =>
  let mixed := Table.rotate 0 (lo_unmixed (c % 3))
  let turned := Table.rotate (c / 3) fun n₀ l₀ n₁ l₁ n₂ l₂ =>
    if c = 3 then mixed n₂ l₂ n₁ l₁ n₀ l₀
    else if c = 4 then lo_given 2 n₂ l₂ n₀ l₀ n₁ l₁ else lo_unmixed (c + 3) n₀ l₀ n₁ l₁ n₂ l₂
  if c = t + 3 then turned n₂ l₂ n₁ l₁ n₀ l₀
  else if 3 ≤ c ∨ c = 2 ∧ t = 1 then lo_zero
  else if t = 0 then mixed n₀ l₀ n₁ l₁ n₂ l₂
  else if t = 1 then lo_given (c + 1) n₀ l₀ n₁ l₁ n₂ l₂
  else if l₀ % 2 = 1 then lo_zero
  else if c = 0 then lo_plus (turned n₀ l₀ n₁ l₁ n₂ l₂) (lo_minus (lo_repulsion n₀ l₀ n₁ l₁ n₂ l₂))
  else turned n₀ l₀ n₁ l₁ n₂ l₂

/-- The table `T` stands for `f`, with the errors of one rotation (`leg = 0`) or of two. -/
abbrev IsRotated (leg : ℕ) (T : Table) (f : Triple → ℝ) : Prop :=
  Represents T f (lo_rotation_error leg) ((lo_order + 1) * 2)

namespace IsLaidOut

variable (H : IsLaidOut)
include H

theorem represents_mixed (h : Represents T f 0 2) :
    Represents (T.rotate 0) (mixed f) (lo_through 9 0) 0 := by
  simpa [lo_cosine, lo_sine] using h.rotate H 0

theorem through_nonneg : 0 ≤ lo_through 9 0 :=
  ((represents_given 0).rotate H 0).choose_spec.2.nonneg

/-- The tables stand for the three kernels of each channel. -/
theorem isRotated (hc : c < 3) :
    IsRotated 0 (coefficient c 0) (squares.factor c) ∧
    IsRotated 0 (coefficient c 1) (squares.quadratic c) ∧
    IsRotated 0 (coefficient c 2) (evened (squares.linear c)) := by
  obtain ⟨factor, linear⟩ := (represents_unmixed hc).imp H.represents_mixed H.represents_mixed
  --> factor : Represents (Table.rotate 0 (lo_unmixed c)) (mixed (inChannel (↑lo_species) squares.dressing c)) (lo_through 9 0) 0
  --> linear : Represents (Table.rotate 0 (lo_unmixed (c + 3))) (mixed (squares.share c)) (lo_through 9 0) 0
  have pos := H.through_nonneg
  --> pos : 0 ≤ lo_through 9 0
  unfold IsRotated coefficient
  interval_cases c <;>
    simp +decide only [lo_rotation_error, ite_true, ite_false] <;> refine ⟨factor.mono, ?_⟩
  --> hc : 0 < 3
  --> factor : Represents (Table.rotate 0 (lo_unmixed 0)) (mixed (inChannel (↑lo_species) squares.dressing 0)) (lo_through 9 0) 0
  --> linear : Represents (Table.rotate 0 (lo_unmixed (0 + 3))) (mixed (squares.share 0)) (lo_through 9 0) 0
  --> ⊢ (long)
  · obtain ⟨C, hC, h⟩ := linear
    --> C : Coeffs;  hC : Expands lo_order (mixed (squares.share 0)) C
    --> h : Tracks (fun x => True) (Table.rotate 0 (lo_unmixed (0 + 3))).get (fun i => C i.1 i.2.1 i.2.2) (lo_through 9 0) fun x => 0
    --> ⊢ (long)
    refine ⟨(represents_given 1).mono pos, .evened ?_⟩
    --> ⊢ Represents (fun n₀ l₀ n₁ l₁ n₂ l₂ => lo_plus (Table.rotate (0 / 3) (fun n₀ l₀ n₁ l₁ n₂ l₂ => lo_unmixed (0 + 3) n₀ l₀ n₁ l₁ n₂ l₂) n₀ l₀ n₁ l₁ n₂ l₂) (lo_minus (lo_repulsion n₀ l₀ n₁ l₁ n₂ l₂))) (squares.linear 0) (lo_through 9 0) ((lo_order + 1) * 2)
    exact ⟨_, hC.sub (expands_repulsionOf (expands_given 1)),
      (h.add (.of_withinUlps fun _ _ =>
        Near.neg <| WithinUlps.sum (lo_order + 1)
          (fun _ _ => (WithinUlps.round _).times (n' := 0) (.of_eq rfl)) le_rfl)).mono
        (by simp) (by simp)⟩
  --> hc : 1 < 3
  --> factor : Represents (Table.rotate 0 (lo_unmixed 1)) (mixed (inChannel (↑lo_species) squares.dressing 1)) (lo_through 9 0) 0
  --> linear : Represents (Table.rotate 0 (lo_unmixed (1 + 3))) (mixed (squares.share 1)) (lo_through 9 0) 0
  --> ⊢ Represents (fun n₀ l₀ n₁ l₁ n₂ l₂ => lo_given (1 + 1) n₀ l₀ n₁ l₁ n₂ l₂) (squares.quadratic 1) (lo_through 9 0) ((lo_order + 1) * 2) ∧ Represents (fun n₀ l₀ n₁ l₁ n₂ l₂ => if l₀ % 2 = 1 then lo_zero else Table.rotate (1 / 3) (fun n₀ l₀ n₁ l₁ n₂ l₂ => lo_unmixed (1 + 3) n₀ l₀ n₁ l₁ n₂ l₂) n₀ l₀ n₁ l₁ n₂ l₂) (evened (squares.linear 1)) (lo_through 9 0) ((lo_order + 1) * 2)
  · exact ⟨(represents_given 2).mono pos, linear.evened.mono⟩
  --> hc : 2 < 3
  --> factor : Represents (Table.rotate 0 (lo_unmixed 2)) (mixed (inChannel (↑lo_species) squares.dressing 2)) (lo_through 9 0) 0
  --> linear : Represents (Table.rotate 0 (lo_unmixed (2 + 3))) (mixed (squares.share 2)) (lo_through 9 0) 0
  --> ⊢ Represents (fun n₀ l₀ n₁ l₁ n₂ l₂ => lo_zero) (squares.quadratic 2) (lo_through 9 0) ((lo_order + 1) * 2) ∧ Represents (fun n₀ l₀ n₁ l₁ n₂ l₂ => if l₀ % 2 = 1 then lo_zero else Table.rotate (2 / 3) (fun n₀ l₀ n₁ l₁ n₂ l₂ => lo_unmixed (2 + 3) n₀ l₀ n₁ l₁ n₂ l₂) n₀ l₀ n₁ l₁ n₂ l₂) (evened (squares.linear 2)) (lo_through 9 0) ((lo_order + 1) * 2)
  · exact ⟨linear.zero.mono, linear.evened.mono⟩

/-- The tables stand for the two kernels of the self-energy. -/
theorem isRotated_leg :
    IsRotated 1 (coefficient 3 0) (squares.factor 3) ∧
    IsRotated 1 (coefficient 4 1) (squares.quadratic 3) := by
  have turn {T f} (h : Represents T f (lo_through 9 0) 0) :=
    (h.swap₀₁.swap₁₂.swap₀₁.rotate H 1).swap₀₁.swap₁₂.swap₀₁.mono le_rfl
      (Nat.zero_le ((lo_order + 1) * 2))
  rw [show lo_cosine 1 = (√3)⁻¹ from one_div _] at turn
  unfold IsRotated coefficient
  simp +decide only [lo_rotation_error, ite_true, ite_false]
  exact ⟨turn (H.represents_mixed (represents_unmixed three_pos).1),
    turn ((represents_given 2).swap₁₂.mono H.through_nonneg)⟩

end IsLaidOut

/-! ### The tables that are sampled -/

/-- The subshells of a slot in a table of shape `11`, whose rows run over the first radial index. -/
abbrev kernelLabel (x : Slot) : Label := label (⟨x.1.h, x.1.u, x.1.v, x.2, x.1.j⟩, x.1.r)

/-- The slot of three subshells in a table of shape `11`. -/
abbrev kernelSlot (i : Label) : Slot :=
  letI x := place i
  (⟨x.1.h, x.1.u, x.1.v, x.1.r, x.2⟩, x.1.j)

/-- The labels of the basis. -/
abbrev IsLabel (i : Label) : Prop := Fits lo_order i.1 i.2.1 i.2.2

theorem kernelLabel_kernelSlot {i : Label} (h : IsLabel i) : kernelLabel (kernelSlot i) = i :=
  label_place h.1

theorem embeds_kernelSlot : Embeds 11 IsLabel kernelSlot where
  holds i _ := by simp [Holds, thirdDegree]; /-> ⊢ ((i.1.2 - (max i.2.1.2 i.2.2.2 - min i.2.1.2 i.2.2.2)) / 2 ≤ i.2.1.2 ∧ (i.1.2 - (max i.2.1.2 i.2.2.2 - min i.2.1.2 i.2.2.2)) / 2 ≤ i.2.2.2) ∧ i.2.1.1 + i.2.2.1 + max i.2.1.2 i.2.2.2 + (i.1.2 - (max i.2.1.2 i.2.2.2 - min i.2.1.2 i.2.2.2)) / 2 + i.1.1 ≤ lo_order -/ omega
  inj i j hi hj same := by rw [← kernelLabel_kernelSlot hi, same, kernelLabel_kernelSlot hj]

/-- The mass of a kernel, as the checker computes it from its table. -/
def Table.mass (T : Table) : ℝ :=
  lo_root 0x1000000000 <| ∑ i ∈ range (lo_size 11),
    lo_square (lo_discount (lo_slot 11 i) * 0x1000000000) (T.get (kernelLabel (slotAt 11 i)))

/-- The checker's test of a kernel: all its entries are valid, and its mass is at most `lo_mass`. -/
def Table.Passes (T : Table) (leg : ℕ) : Prop :=
  (∀ i < lo_size 11, T.get (kernelLabel (slotAt 11 i)) < lo_invalid) ∧
  T.mass + lo_kernel_error leg ≤ lo_mass

/-- By how much we divide a coefficient, before we count it in the mass. That is by `4` for each
order below the highest, but for at most eight of them. -/
abbrev discount (x : Slot) : ℕ :=
  2 ^ (2 * min (lo_order - (x.1.h + max x.1.u x.1.v + x.1.r + x.2)) 8)

theorem IsLaidOut.euclideanLE_mass (H : IsLaidOut) (T : Table) :
    EuclideanLE IsLabel (fun i => (discount (kernelSlot i) : ℝ)⁻¹ * lo_value (T.get i)) T.mass := by
  refine (H.euclideanLE embeds_kernelSlot
    (fun x => (discount x : ℝ)⁻¹ * lo_value (T.get (kernelLabel x)))
    (euclideanLE_of_squares _ _ fun i => ?_)).mono le_rfl
    fun i hi _ => ⟨hi, by rw [kernelLabel_kernelSlot hi]⟩
  --> i : ℕ
  --> ⊢ ((↑(discount (slotAt 11 i)))⁻¹ * lo_value (T.get (kernelLabel (slotAt 11 i)))) ^ 2 ≤ ↑(lo_square (lo_discount (lo_slot 11 i) * 68719476736) (T.get (kernelLabel (slotAt 11 i)))) * (↑68719476736 * lo_ulp) ^ 2
  grw [mul_pow, show lo_discount _ = discount (slotAt 11 i) from rfl,
    sq_value_le (discount (slotAt 11 i) * 0x1000000000), Nat.cast_mul]
  --> ⊢ (↑(discount (slotAt 11 i)))⁻¹ ^ 2 * (↑(lo_square (discount (slotAt 11 i) * 68719476736) (T.get (kernelLabel (slotAt 11 i)))) * (↑(discount (slotAt 11 i)) * ↑68719476736 * lo_ulp) ^ 2) ≤ ↑(lo_square (discount (slotAt 11 i) * 68719476736) (T.get (kernelLabel (slotAt 11 i)))) * (↑68719476736 * lo_ulp) ^ 2
  exact le_of_eq (by field)

namespace IsRotated

variable {leg : ℕ} (h : IsRotated leg T f) (H : IsLaidOut)
include h H

theorem tracks :
    ∃ C, Expands lo_order f C ∧ Tracks (Holds 11) (T.get <| kernelLabel ·)
      (fun x => C (kernelLabel x).1 (kernelLabel x).2.1 (kernelLabel x).2.2)
      (lo_kernel_error leg) 0 :=
  h.imp fun _ h => ⟨h.1, H.absorb (embeds_id 11) <|
    h.2.comp kernelLabel (fun _ _ => ⟨trivial, rfl, rfl⟩) fun x x' hx hx' same => by
      --> ⊢ x = x'
      have := congrArg place same
      --> this : place (kernelLabel x) = place (kernelLabel x')
      rw [place_label (Nat.lt_succ_of_le hx.1), place_label (Nat.lt_succ_of_le hx'.1)] at this
      --> this : ({ h := x.1.h, u := x.1.u, v := x.1.v, j := x.2, r := x.1.j }, x.1.r) = ({ h := x'.1.h, u := x'.1.u, v := x'.1.v, j := x'.2, r := x'.1.j }, x'.1.r)
      ext <;> grind only⟩

variable (passes : T.Passes leg)
include passes

/-- The Euclidean distance between the table and the true coefficients. -/
theorem euclideanLE :
    ∃ C, Expands lo_order f C ∧
      EuclideanLE IsLabel (fun i => C i.1 i.2.1 i.2.2 - lo_value (T.get i)) (lo_kernel_error leg) :=
  have ⟨C, hC, h⟩ := h
  have h := H.absorb embeds_kernelSlot (h.extend fun _ _ => .inl ⟨trivial, rfl, rfl⟩)
  ⟨C, hC, h.euclideanLE fun i hi => by
    --> ⊢ T.get i < lo_invalid
    obtain ⟨lt, same⟩ := H.decode (embeds_kernelSlot.holds i hi)
    --> lt : address 11 (kernelSlot i) < lo_size 11
    --> same : slotAt 11 (address 11 (kernelSlot i)) = kernelSlot i
    simpa only [same, kernelLabel_kernelSlot hi] using passes.1 _ lt⟩

/-- The true mass is at most that of the table, plus the error. -/
theorem hasMass : HasMass lo_order lo_mass f := by
  obtain ⟨C, hC, errors⟩ := h.euclideanLE H passes
  --> C : Coeffs;  hC : Expands lo_order f C
  --> errors : EuclideanLE IsLabel (fun i => C i.1 i.2.1 i.2.2 - lo_value (T.get i)) (lo_kernel_error leg)
  have sum := (H.euclideanLE_mass T).add <|
    errors.mul (y := fun i => (discount (kernelSlot i) : ℝ)⁻¹) zero_le_one
      fun _ => by grw [Nat.cast_inv_le_one]
  --> sum : EuclideanLE IsLabel (fun i => (↑(discount (kernelSlot i)))⁻¹ * lo_value (T.get i) + (↑(discount (kernelSlot i)))⁻¹ * (C i.1 i.2.1 i.2.2 - lo_value (T.get i))) (T.mass + 1 * lo_kernel_error leg)
  simp only [← mul_add, add_sub_cancel, one_mul] at sum
  --> sum : EuclideanLE IsLabel (fun i => (↑(discount (kernelSlot i)))⁻¹ * C i.1 i.2.1 i.2.2) (T.mass + lo_kernel_error leg)
  suffices all : EuclideanLE ⊤ (fun i : Label => sharpened 2⁻¹ C i.1 i.2.1 i.2.2)
      (2 ^ (2 * lo_order) * lo_mass) from
    ⟨C, hC, by
      --> all : EuclideanLE ⊤ (fun i => sharpened 2⁻¹ C i.1 i.2.1 i.2.2) (2 ^ (2 * lo_order) * lo_mass)
      --> ⊢ l2Norm (synthesis lo_order (sharpened 2⁻¹ C)) ≤ 2 ^ (2 * lo_order) * lo_mass
      simpa only [(hC.sharpened _).l2Norm_eq, sum_product_right] using
        all.sqrt_le (subshells lo_order ×ˢ subshells lo_order ×ˢ subshells lo_order) (by simp)⟩
  refine (sum.const_mul (2 ^ (2 * lo_order))).mono (by grw [passes.2]) fun i _ ne => ?_
  --> i : Label;  x✝ : ⊤ i;  ne : sharpened 2⁻¹ C i.1 i.2.1 i.2.2 ≠ 0
  --> ⊢ IsLabel i ∧ |sharpened 2⁻¹ C i.1 i.2.1 i.2.2| ≤ |2 ^ (2 * lo_order) * ((↑(discount (kernelSlot i)))⁻¹ * C i.1 i.2.1 i.2.2)|
  have fits := not_imp_comm.1 hC.eq_zero (right_ne_zero_of_mul ne)
  --> fits : Fits lo_order i.1 i.2.1 i.2.2
  rw [sharpened, inv_inv, ← mul_assoc, Nat.cast_pow, Nat.cast_two,
    ← pow_sub₀ _ two_ne_zero (by omega)]
  --> ⊢ IsLabel i ∧ |2 ^ (2 * i.1.1 + i.1.2 + (2 * i.2.1.1 + i.2.1.2) + (2 * i.2.2.1 + i.2.2.2)) * C i.1 i.2.1 i.2.2| ≤ |2 ^ (2 * lo_order - 2 * min (lo_order - ((kernelSlot i).1.h + max (kernelSlot i).1.u (kernelSlot i).1.v + (kernelSlot i).1.r + (kernelSlot i).2)) 8) * C i.1 i.2.1 i.2.2|
  simp only [abs_mul, abs_pow, abs_two, thirdDegree]
  --> ⊢ IsLabel i ∧ … * |C i.1 i.2.1 i.2.2| ≤ 2 ^ (2 * lo_order - 2 * min (lo_order - (i.2.1.1 + i.2.2.1 + max i.2.1.2 i.2.2.2 + (i.1.2 - (max i.2.1.2 i.2.2.2 - min i.2.1.2 i.2.2.2 + 2 * 0)) / 2 + i.1.1)) 8) * |C i.1 i.2.1 i.2.2|
  exact ⟨fits, by gcongr; /-> ⊢ 1 ≤ 2 -/ exacts [one_le_two, by omega]⟩

end IsRotated

end Jellium.Parquet

end

end Jellium.Lower.Parquet.Certificate

section Jellium.Lower.Parquet.Node

/-!
# The kernels at one node

Two sums lead from the coefficients of a kernel to its matrices at a node: one over the first radial
index, and one over the first angular momentum. The entries between orbitals of high degree are zero
or tiny, so of each factor we keep only a staircase. Its columns lie one after the other in a table.

A channel has three kernels: the factor of the cubic square (`t = 0`), that of a quadratic square
(`t = 1`), and the linear term (`t = 2`). Our definitions repeat tables of `lo_verdict` in
`Check.py`. The main results are `Node.exists_samples` and `Node.euclideanLE_values`.
-/

open Finset Numerics Jellium.Oscillator
open scoped Shortcuts

noncomputable section

namespace Jellium.Parquet

/-- A helicity, a column and a row. -/
abbrev Entry := (ℕ × Subshell) × Subshell

/-- The columns of our matrices. -/
abbrev IsColumn (i : ℕ × Subshell) : Prop := i.2 ∈ keptSubshells lo_order i.1

/-- The entries of our matrices. -/
abbrev IsEntry (i : Entry) : Prop := IsColumn i.1 ∧ i.2 ∈ keptSubshells lo_order i.1.1

/-- Matrices as one array. -/
abbrev flat {α : Type} (X : ℕ → Subshell → Subshell → α) (i : Entry) : α := X i.1.1 i.2 i.1.2

variable {X : Blocks} {f : Triple → ℝ} {m k t : ℕ} {b : Subshell}

/-- The row that belongs to a subshell, in the tables of the shapes `13` and `14`. -/
abbrev columnRow (m : ℕ) (b : Subshell) : Row := ⟨m, b.1, b.2, 0, 0⟩

/-- The number of a column of the factor `t`. -/
abbrev columnAt (t m : ℕ) (b : Subshell) : ℕ := address 13 (columnRow m b, t)

/-- The slot of an entry. -/
abbrev entrySlot (i : Entry) : Slot := (⟨i.2.1 + i.1.2.1, i.2.2, i.1.2.2, 0, i.2.1⟩, i.1.1)

/-- The entries that can be nonzero. -/
abbrev IsLow (i : Entry) : Prop := IsEntry i ∧ 0 < lo_room (i.2.1 + i.1.2.1) i.2.2 i.1.2.2

theorem embeds_entrySlot : Embeds 19 IsLow entrySlot where
  holds _ _ := ⟨rfl, by grind [lo_room]⟩
  inj _ _ _ _ _ := by ext <;> grind only

/-- The radial functions at the node `j` in fixed point, with a row for each angular momentum. -/
def sampler (j i : ℕ) : ℕ :=
  if i / lo_side + i % lo_side ≤ lo_order then
    lo_round (lo_radial (i % lo_side) (i / lo_side) (lo_node j)) else lo_zero

/-- Row `l` of the sampler rounds the radial functions at the node. -/
theorem HasWeight.rounds_sampler (H : HasWeight) {j : ℕ} (hj : j < lo_nodes + 1) (l n : ℕ)
    (h : l ≤ lo_order ∧ l + n ≤ lo_order + 1) :
    Rounds 1 n (fun _ k => sampler j (l * lo_side + k))
      (fun _ k => radial k l (lo_node j)) (lo_gain j) := by
  rw [← lo_radial_eq]
  --> ⊢ Rounds 1 n (fun x k => sampler j (l * lo_side + k)) (fun x k => lo_radial k l (lo_node j)) (lo_gain j)
  refine ⟨fun x => ?_, fun _ _ k _ => ?_⟩
  --> x : ℕ → ℝ
  --> ⊢ ∑ i ∈ range 1, (∑ k ∈ range n, lo_radial k l (lo_node j) * x k) ^ 2 ≤ lo_gain j ^ 2 * ∑ k ∈ range n, x k ^ 2
  · grw [sum_range_one, sum_mul_sq_le_sq_mul_sq,
      ← (Real.sqrt_le_iff.1 (H.gains j hj l (by omega))).2, show n ≤ lo_order + 1 - l by omega]
  --> x✝¹ : x✝² < 1;  k : ℕ;  x✝ : k < n
  --> ⊢ sampler j (l * lo_side + k) = lo_round (lo_radial k l (lo_node j))
  · simp only [sampler, mul_add_div_mod l (show k < lo_side by grind [lo_side])]
    --> ⊢ (if l + k ≤ lo_order then … else lo_zero) = lo_round (lo_radial k l (lo_node j))
    exact ite_eq_left (by omega)

theorem IsLaidOut.rounds_clebschGordan (H : IsLaidOut) (n : ℕ) {u v : ℕ} (h : max u v ≤ lo_order) :
    Rounds (min u v + 1) (lo_partners n u v) (fun m k => lo_fixed_matrix (lo_row 10 0 u v 0 m + k))
      (fun m k => clebschGordan (thirdDegree u v k) u v m) 1 := by
  have := H.rounds_matrix (y := ⟨0, u, v, 0, 0⟩) (s := 0) (n := 0) zero_le_one (by decide)
    ⟨by omega, one_pos, Nat.succ_pos _⟩
  --> this : Rounds (Row.length 0 { h := 0, u := u, v := v, j := 0, r := 0 }) (Row.length 0 { h := 0, u := u, v := v, j := 0, r := 0 }) (fun i k => lo_fixed_matrix (Row.left 0 0 { h := 0, u := u, v := v, j := 0, r := 0 } i + k)) (Row.matrix 0 { h := 0, u := u, v := v, j := 0, r := 0 } 0) √↑(if 0 + 1 = 9 then 2 else 1)
  simpa using! this.mono (min_le_left _ (lo_room n u v))

/-- One node of one channel. -/
structure Node where
  /-- This is `0` for a tail, and `1` for the self-energy, whose nodes are momenta of one leg. -/
  leg : ℕ
  /-- The number of the channel. -/
  c : ℕ
  /-- The number of the node. -/
  j : ℕ
  /-- The two factors and the linear term. -/
  kernel : ℕ → Table
  /-- The first stretch of each column of the factors. -/
  start : ℕ → ℕ
  /-- The column of each stretch. -/
  owner : ℕ → ℕ

namespace Node

variable (N : Node)

/-! ### The matrices -/

/-- The table of the three kernels. -/
abbrev table : ℕ → ℕ := stacked 11 fun t x => (N.kernel t).get (kernelLabel x)

/-- A kernel, summed over its first radial index at the node. We skip a sum that is so faint that it
would be within its own rounding errors. -/
def line (t : ℕ) : Slot → ℕ := fun (y, k) =>
  letI n := lo_room y.h y.u y.v - k
  letI left := thirdDegree y.u y.v k * lo_side
  letI right := t * lo_size 11 + lo_row 11 y.h y.u y.v y.r k
  if ∑ i ∈ range n, lo_abs (sampler N.j (left + i)) <
      n * 2 * lo_one / (∑ i ∈ range n, lo_abs (N.table (right + i)) + 1) then lo_zero
  else shortDot (sampler N.j) N.table n left right

/-- We keep the entries between orbitals of low degrees. -/
abbrev Keeps (t : ℕ) (a b : Subshell) : Prop := 2 * a.1 + a.2 < lo_stair N.c t N.j (2 * b.1 + b.2)

/-- The rows of `line` whose entries we keep. -/
abbrev KeepsRow (t : ℕ) (y : Row) : Prop := N.Keeps t (y.r, y.u) (y.h - y.r, y.v)

/-- The norm of the rows of `line` that we drop. -/
def neglect (t : ℕ) : ℝ :=
  lo_root 8 <| ∑ i ∈ range (lo_size 12),
    letI X := stacked 12 N.line (t * lo_size 12 + i)
    if X = lo_zero ∨ N.KeepsRow t (slotAt 12 i).1 then 0 else lo_square 8 X

/-- A row of `line`, with helicities in place of the first angular momentum. -/
def byHelicity (t : ℕ) : Slot → ℕ := fun (y, m) => shortDot lo_fixed_matrix (stacked 12 N.line)
  (lo_partners y.h y.u y.v) (lo_row 10 0 y.u y.v 0 m) (t * lo_size 12 + y.start 12)

/-- The matrices of the kernel `t` at the node, in fixed point. -/
def entry (t m : ℕ) (a b : Subshell) : ℕ :=
  if 0 < lo_room (a.1 + b.1) a.2 b.2 ∧ N.Keeps t a b then N.byHelicity t (entrySlot ((m, b), a))
  else lo_zero

/-- The norm of the errors in the matrices of the kernel `t`. They come from its rotations, from the
two sums, and from the rows that we drop. -/
def error (t : ℕ) : ℝ :=
  lo_gain N.j * lo_kernel_error N.leg + lo_summing 12 + N.neglect t + lo_summing 19

/-- The computed matrices of the kernel `t` stand for `X`. -/
abbrev Samples (t : ℕ) (X : Blocks) : Prop :=
  Tracks IsEntry (flat (N.entry t)) (flat X) (N.error t) 0

/-- The checker's sum runs over all the rows that we drop. -/
theorem euclideanLE_neglect (H : HasWeight) : EuclideanLE (Holds 12)
    (fun x => lo_value <|
      if N.KeepsRow t x.1 then lo_zero else stacked 12 N.line (t * lo_size 12 + x.1.start 12 + x.2))
    (N.neglect t) := by
  have term (keep : Prop) [Decidable keep] (X : ℕ) : lo_value (if keep then lo_zero else X) ^ 2 ≤
      (if X = lo_zero ∨ keep then 0 else lo_square 8 X : ℕ) * ((8 : ℕ) * lo_ulp) ^ 2 := by
    obtain skip | count := em (X = lo_zero ∨ keep)
    --> skip : X = lo_zero ∨ keep
    · obtain h | h := skip <;> simp [h]
    --> count : ¬(X = lo_zero ∨ keep)
    · simpa only [not_or.1 count, or_self, ite_false] using sq_value_le 8 X
  exact ((euclideanLE_of_squares 8 _ fun _ => term ..).comp _
    (fun _ hx => mem_range.2 (H.decode hx).1) (H.address_inj (embeds_id 12))).mono
    (neglect.eq_1 ..).ge fun x hx _ => ⟨hx, by rw [(H.decode hx).2, add_assoc (t * _)]⟩

section

variable (H : HasWeight) (hj : N.j < lo_nodes + 1) (h : IsRotated N.leg (N.kernel t) f)
include H hj h

/-- Putting the first vector at a node magnifies the error of a kernel by at most `lo_gain`. -/
theorem tracks_line :
    ∃ C, Expands lo_order f C ∧
      Tracks (Holds 12) (N.line t)
        (fun (y, k) => withRadials lo_order (radial · · (lo_node N.j)) C
          (thirdDegree y.u y.v k) (y.r, y.u) (y.h - y.r, y.v))
        (lo_gain N.j * lo_kernel_error N.leg + lo_summing 12) 0 := by
  obtain ⟨C, hC, h⟩ := h.tracks H.toIsLaidOut
  --> C : Coeffs;  hC : Expands lo_order f C
  --> h : Tracks (Holds 11) (fun x => (N.kernel t).get (kernelLabel x)) (fun x => C (kernelLabel x).1 (kernelLabel x).2.1 (kernelLabel x).2.2) (lo_kernel_error N.leg) 0
  have rounds (y) (hy : Holds 11 (y, 0)) :=
    H.rounds_sampler hj (thirdDegree y.u y.v y.r) (lo_room y.h y.u y.v - y.r)
      (by obtain ⟨_, _⟩ := hy; unfold thirdDegree lo_room; /-> y : Row;  left✝ : y.j ≤ y.h;  right✝ : y.r ≤ min y.u y.v ∧ y.h + max y.u y.v + y.r + 0 ≤ lo_order  ⊢ max y.u y.v - min y.u y.v + 2 * y.r ≤ lo_order ∧ max y.u y.v - min y.u y.v + 2 * y.r + (lo_order + 1 - y.h - max y.u y.v - y.r) ≤ lo_order + 1 -/ omega)
  --> rounds : ∀ (y : Row), Holds 11 (y, 0) → Rounds 1 (lo_room y.h y.u y.v - y.r) (fun x k => sampler N.j (thirdDegree y.u y.v y.r * lo_side + k)) (fun x k => radial k (thirdDegree y.u y.v y.r) (lo_node N.j)) (lo_gain N.j)
  have sums := (H.unstack (T := fun t x => (N.kernel t).get (kernelLabel x)) h).dot rounds
    (S := fun (y, _) => N.line t (⟨y.h, y.u, y.v, 0, y.j⟩, y.r))
    (Real.sqrt_le_iff.1 (H.gains _ hj 0 (by simp))).1
    (fun y ⟨first, second, _⟩ k hk => ⟨first, second, by unfold lo_room at hk; /-> y : Row;  x✝ : Holds 11 (y, 0);  k : ℕ;  hk : k < lo_order + 1 - y.h - max y.u y.v - y.r;  first : y.j ≤ y.h;  second : y.r ≤ min y.u y.v;  right✝ : y.h + max y.u y.v + y.r + 0 ≤ lo_order  ⊢ y.h + max y.u y.v + y.r + k ≤ lo_order -/ omega⟩)
    fun _ => (em' _).imp (ite_eq_right · |>.trans shortDot_eq) fun faint =>
      ⟨ite_eq_left faint, by have := H.top_le; unfold lo_room; /-> x✝ : Row × ℕ;  this : lo_top = 2 * lo_order ∧ 3 ≤ lo_order ∧ lo_order ≤ 49  ⊢ lo_order + 1 - x✝.1.h - max x✝.1.u x✝.1.v - x✝.1.r < 64 -/ omega,
        (Nat.mul_le_mul faint (Nat.le_succ _)).trans (Nat.div_mul_le_self ..)⟩
  refine ⟨C, hC, H.absorb_sums (embeds_id 12)
    (sums.comp (fun x : Slot => (⟨x.1.h, x.1.u, x.1.v, x.1.r, x.2⟩, 0))
      (fun x hx => ⟨⟨hx.2, by simp⟩, rfl, ?_⟩) fun x x' ⟨_, _⟩ ⟨_, _⟩ _ => by ext <;> grind only)
    fun _ _ => rfl⟩
  --> x : Slot;  hx : Holds 12 x  ⊢ (long)
  exact (sum_subset (by simp [lo_room]; omega) fun n _ hn =>
    mul_eq_zero_of_right _ (hC.eq_zero (by simp [lo_room] at hn; unfold thirdDegree; omega))).symm

/-- **The matrices of a kernel in fixed point.** -/
theorem exists_samples (small : N.neglect t < 100) :
    ∃ X, (∀ k, f (lo_node N.j • polarAxis, k) = operator lo_order X k) ∧ N.Samples t X := by
  obtain ⟨C, hC, lines⟩ := N.tracks_line H hj h
  -- We drop the rows of high degree, and multiply the others by Clebsch and Gordan's matrices.
  --> C : Coeffs;  hC : Expands lo_order f C
  --> lines : Tracks (Holds 12) (N.line t) (fun x => match x with | (y, k) => withRadials lo_order (fun x1 x2 => radial x1 x2 (lo_node N.j)) C (thirdDegree y.u y.v k) (y.r, y.u) (y.h - y.r, y.v)) (lo_gain N.j * lo_kernel_error N.leg + lo_summing 12) 0
  have kept := (H.unstack lines).truncate (N.KeepsRow t ·.1) (N.euclideanLE_neglect H) small
  --> kept : Tracks (Holds 12) (fun i => if N.KeepsRow t i.1 then stacked 12 N.line (t * lo_size 12 + Row.start 12 i.1 + i.2) else lo_zero) (fun x => match x with | (y, k) => withRadials lo_order (fun x1 x2 => radial x1 x2 (lo_node N.j)) C (thirdDegree y.u y.v k) (y.r, y.u) (y.h - y.r, y.v)) (lo_gain N.j * lo_kernel_error N.leg + lo_summing 12 + N.neglect t) 0
  have rounds (y : Row) (hy : y.j = 0 ∧ y.r ≤ y.h ∧ max y.u y.v ≤ lo_order) :=
    H.rounds_clebschGordan y.h hy.2.2
  --> rounds : ∀ (y : Row), y.j = 0 ∧ y.r ≤ y.h ∧ max y.u y.v ≤ lo_order → Rounds (min y.u y.v + 1) (lo_partners y.h y.u y.v) (fun m k => lo_fixed_matrix (lo_row 10 0 y.u y.v 0 m + k)) (fun m k => clebschGordan (thirdDegree y.u y.v k) y.u y.v m) 1
  have sums := kept.dot rounds zero_le_one
    (S := fun x => if N.KeepsRow t x.1 then N.byHelicity t x else lo_zero)
    (fun y hy k hk => ⟨hy.1, hy.2.1, by unfold lo_partners lo_room at hk; omega⟩) fun x =>
      (em (N.KeepsRow t x.1)).imp
        (fun low => by simp only [ite_eq_left low, byHelicity, shortDot_eq]) fun high =>
          ⟨ite_eq_right high, by have := H.top_le; unfold lo_partners lo_room; /-> x : Row × ℕ;  high : ¬N.KeepsRow t x.1;  this : lo_top = 2 * lo_order ∧ 3 ≤ lo_order ∧ lo_order ≤ 49  ⊢ min (min x.1.u x.1.v + 1) (lo_order + 1 - x.1.h - max x.1.u x.1.v) < 64 -/ omega,
            .of_zero fun _ => ite_eq_right high⟩
  rw [one_mul] at sums
  -- The terms and the entries that the tables lack are zero.
  have full (m) (a b : Subshell) :
      onAxis lo_order C (lo_node N.j) m a b = ∑ k ∈ range (lo_partners (a.1 + b.1) a.2 b.2), _ :=
    (sum_subset (by simp [lo_partners]) fun k _ hk => mul_eq_zero_of_right _
      (hC.withRadials_eq_zero _ (by grind [lo_partners, lo_room, thirdDegree]))).symm
  --> full : ∀ (m : ℕ) (a b : Subshell), onAxis lo_order C (lo_node N.j) m a b = ∑ k ∈ range (lo_partners (a.1 + b.1) a.2 b.2), clebschGordan (thirdDegree a.2 b.2 k) a.2 b.2 m * withRadials lo_order (fun x1 x2 => radial x1 x2 (lo_node N.j)) C (thirdDegree a.2 b.2 k) a b
  have low : Tracks IsLow (flat (N.entry t)) (flat (onAxis lo_order C (lo_node N.j))) _ 0 :=
    H.absorb_sums embeds_entrySlot
      (sums.comp entrySlot
        (fun i hi => ⟨by grind, by simp [flat, entry, KeepsRow, hi.2], by simp [flat, full]⟩)
        embeds_entrySlot.inj)
      fun _ _ => rfl
  --> low : Tracks IsLow (flat (N.entry t)) (flat (onAxis lo_order C (lo_node N.j))) (lo_gain N.j * lo_kernel_error N.leg + lo_summing 12 + N.neglect t + lo_summing 19) 0
  refine ⟨_, hC.eq_operator _, low.extend fun i hi => (em _).imp (⟨·, rfl, rfl⟩) fun high => ?_⟩
  --> i : Entry;  hi : IsEntry i;  high : ¬IsLow i
  --> ⊢ flat (N.entry t) i = lo_zero ∧ flat (onAxis lo_order C (lo_node N.j)) i = 0
  simp [flat, full, entry, lo_partners, Nat.eq_zero_of_not_pos (high ⟨hi, ·⟩)]

end

/-! ### The staircase -/

/-- How many entries of a column we store. -/
def length (t m : ℕ) (b : Subshell) : ℕ := lo_below m (lo_stair N.c t N.j (2 * b.1 + b.2))

/-- The `length` of each column, by its number. -/
def lengths : ℕ → ℕ := filled 13 fun (y, t) => N.length t y.h (y.u, y.v)

/-- The address of a column's first entry. -/
abbrev first (t m : ℕ) (b : Subshell) : ℕ := 16 * N.start (columnAt t m b)

/-- A factor is small, so we magnify it by this much. That makes its square more precise. -/
abbrev scale (t : ℕ) : ℕ := lo_scale N.c t N.j + 1

/-- The table of both factors. -/
def factor (i : ℕ) : ℕ :=
  letI q := N.owner (i / 16)
  letI k := i - 16 * N.start q
  letI y := (slotAt 13 q).1
  letI t := (slotAt 13 q).2
  if k < N.lengths q then lo_multiple (N.scale t) (N.entry t y.h (subshellAt y.h k) (y.u, y.v))
  else lo_zero

/-- The sum of the absolute values in a column of `factor`. -/
def columnSize (q : ℕ) : ℕ := ∑ k ∈ range (N.lengths q), lo_abs (N.factor (16 * N.start q + k))

/-- The sum of the absolute values in a column, as a real number and without the magnification. -/
def columnSum (t m : ℕ) (b : Subshell) : ℝ := N.columnSize (columnAt t m b) * lo_ulp / N.scale t

/-- The checker verifies that all columns are valid, and own their stretches. So we needn't know
how it finds `start` and `owner`. -/
structure IsPacked : Prop extends HasWeight where
  columns : ∀ q < lo_size 13,
    N.columnSize q < 128 * lo_one ∧ ∀ s < lo_stretches (N.lengths q), N.owner (N.start q + s) = q

/-- The factor that we really square, which is truncated and rounded. -/
def values (t : ℕ) : Blocks := fun m a b =>
  lo_value (lo_multiple (N.scale t) (N.entry t m a b)) / N.scale t

/-- The entry `k` in the column `b` of `values`. -/
abbrev value (t m : ℕ) (b : Subshell) (k : ℕ) : ℝ := N.values t m (subshellAt m k) b

theorem stair_le (t : ℕ) (b : Subshell) : lo_stair N.c t N.j (2 * b.1 + b.2) ≤ lo_top + 1 := by
  grind [lo_stair, lo_reach]

theorem length_le (t m : ℕ) (b : Subshell) : N.length t m b ≤ lo_below m (lo_top + 1) :=
  lo_below_mono ⟨le_rfl, N.stair_le t b⟩

theorem length_le_longest (t m : ℕ) (b : Subshell) : N.length t m b ≤ lo_longest :=
  (N.length_le t m b).trans lo_below_mono

variable (H : N.IsPacked)
include H

section

variable (hb : b ∈ keptSubshells lo_order m)
include hb

theorem value_eq_zero (hk : k < lo_below m (lo_top + 1)) (high : ¬k < N.length t m b) :
    N.value t m b k = 0 := by
  have := And.intro (N.stair_le t b) (mem_keptSubshells.1 hb)
  --> this : lo_stair N.c t N.j (2 * b.1 + b.2) ≤ lo_top + 1 ∧ m ≤ b.2 ∧ b.1 + b.2 ≤ lo_order
  simp [value, values, entry, show ¬N.Keeps t (subshellAt m k) b from (high <| H.lt_below hk ·)]

theorem sum_values_mul (F : Subshell → ℝ) :
    ∑ a ∈ keptSubshells lo_order m, N.values t m a b * F a =
      ∑ k ∈ range (N.length t m b), N.value t m b k * F (subshellAt m k) :=
  (H.sum_keptSubshells (by grind) _).trans <| .symm <|
    sum_subset (range_mono (N.length_le ..)) fun _ hk out =>
      mul_eq_zero_of_left (N.value_eq_zero H hb (mem_range.1 hk) (mem_range.not.1 out)) _

/-- The product of two truncated columns. -/
theorem pairing_values {c : Subshell} (hc : c ∈ keptSubshells lo_order m) :
    pairing lo_order identityBlocks (N.values t) (N.values t) m b c =
      ∑ k ∈ range (min (N.length t m b) (N.length t m c)), N.value t m b k * N.value t m c k := by
  rw [pairing_identityBlocks, N.sum_values_mul H hb]
  --> ⊢ ∑ k ∈ range (N.length t m b), N.value t m b k * N.values t m (subshellAt m k) c = …
  exact .symm <| sum_subset (by simp) fun k hk _ =>
    mul_eq_zero_of_right _
      (N.value_eq_zero H hc ((mem_range.1 hk).trans_le (N.length_le ..)) (by grind))

variable (ht : t < 2)
include ht

theorem decode_column :
    columnAt t m b < lo_size 13 ∧
    slotAt 13 (columnAt t m b) = (columnRow m b, t) ∧ N.lengths (columnAt t m b) = N.length t m b :=
  have holds : Holds 13 (columnRow m b, t) := ⟨rfl, rfl, mem_keptSubshells.1 hb, ht⟩
  ⟨(H.decode holds).1, (H.decode holds).2, H.stored_eq holds⟩

theorem owner_eq (hk : k < lo_padded (N.length t m b)) :
    N.owner ((N.first t m b + k) / 16) = columnAt t m b := by
  obtain ⟨lt, -, length⟩ := N.decode_column H hb ht
  --> lt : columnAt t m b < lo_size 13;  length : N.lengths (columnAt t m b) = N.length t m b
  rw [first, Nat.mul_add_div (by decide), (H.columns _ lt).2 _ (length ▸ Nat.div_lt_of_lt_mul hk)]

/-- What we read in the table of the factors. -/
theorem factor_eq (hk : k < lo_padded (N.length t m b)) :
    N.factor (N.first t m b + k) =
      if k < N.length t m b then lo_multiple (N.scale t) (N.entry t m (subshellAt m k) b)
      else lo_zero := by
  simp only [factor, N.owner_eq H hb ht hk, N.decode_column H hb ht, Nat.add_sub_cancel_left]

theorem value_factor (hk : k < N.length t m b) :
    lo_value (N.factor (N.first t m b + k)) = N.scale t * N.value t m b k := by
  rw [N.factor_eq H hb ht (hk.trans_le (le_padded _)), ite_eq_left hk]
  --> ⊢ lo_value (lo_multiple (N.scale t) (N.entry t m (subshellAt m k) b)) = ↑(N.scale t) * N.value t m b k
  exact (mul_div_cancel₀ _ (by positivity)).symm

theorem sum_abs_factor :
    ∑ k ∈ range (N.length t m b), |lo_value (N.factor (N.first t m b + k))| =
      N.scale t * N.columnSum t m b := by
  rw [columnSum, mul_div_cancel₀ _ (by positivity)]
  --> ⊢ … = ↑(N.columnSize (columnAt t m b)) * lo_ulp
  simp only [columnSize, N.decode_column H hb ht, abs_value_eq, Nat.cast_sum, sum_mul]

end

/-- **The distance of the staircase from the true factor.** -/
theorem euclideanLE_values (ht : t < 2) (h : N.Samples t X) :
    EuclideanLE IsEntry (flat (X - N.values t)) (N.error t) := by
  have pos : (0 : ℝ) < N.scale t := by positivity
  suffices valid : ∀ i, IsEntry i → lo_multiple (N.scale t) (flat (N.entry t) i) < lo_invalid by
    --> valid : ∀ (i : Entry), IsEntry i → lo_multiple (N.scale t) (flat (N.entry t) i) < lo_invalid
    simpa only [inv_mul_eq_div, sub_div, mul_div_cancel_left₀ _ pos.ne'] using!
      ((h.multiple _).euclideanLE valid).const_mul (N.scale t)⁻¹
  -- Each entry is valid, because the checker has bounded the sum of its column.
  intro ⟨⟨m, b⟩, a⟩ ⟨hb, ha⟩
  --> m : ℕ;  b a : Subshell;  hb : IsColumn ((m, b), a).1
  --> ha : ((m, b), a).2 ∈ keptSubshells lo_order ((m, b), a).1.1
  --> ⊢ lo_multiple (N.scale t) (flat (N.entry t) ((m, b), a)) < lo_invalid
  obtain high | low := em' (N.Keeps t a b)
  --> high : ¬N.Keeps t a b
  · simp +decide [flat, entry, high]
  --> low : N.Keeps t a b
  obtain ⟨lt, same⟩ : _ < N.length t m b ∧ _ := H.position_spec ha ⟨low, N.stair_le t b⟩
  --> lt : lo_position m ((m, b), a).2.1 ((m, b), a).2.2 < N.length t m b
  --> same : subshellAt m (lo_position m ((m, b), a).2.1 ((m, b), a).2.2) = ((m, b), a).2
  obtain ⟨column, -, length⟩ := N.decode_column H hb ht
  --> column : columnAt t ((m, b), a).1.1 ((m, b), a).1.2 < lo_size 13
  --> length : N.lengths (columnAt t ((m, b), a).1.1 ((m, b), a).1.2) = N.length t ((m, b), a).1.1 ((m, b), a).1.2
  have valid := valid_of_sum_lt (H.columns _ column).1 _ (lt.trans_eq length.symm)
  --> valid : N.factor (16 * N.start (columnAt t ((m, b), a).1.1 ((m, b), a).1.2) + lo_position m ((m, b), a).2.1 ((m, b), a).2.2) < lo_invalid
  rwa [N.factor_eq H hb ht (lt.trans_le (le_padded _)), ite_eq_left lt, same] at valid

end Node

end Jellium.Parquet

end

end Jellium.Lower.Parquet.Node

section Jellium.Lower.Parquet.Sketches

/-!
# Long products with as few digits as they need

The entries of a factor range over ten orders of magnitude, but only the absolute error of its
square matters. So each stretch gets a *sketch*: a `step`, and the nearest multiples of it. Two
multiples fit into one number, and a product of two sketches takes half the usual time.

The product of two steps tells both how large the result can be, and how wrong it would be from the
sketches. We skip about two fifths of all pairs of stretches, and need all digits for only a few
percent. As the choice is made by a rigorous bound, we needn't know where the small entries are.

The result is `near_quickDot`.
-/

open Finset Numerics
open scoped Shortcuts

noncomputable section

namespace Jellium.Parquet

/-- The step of the stretch `s`, in units of the last place. -/
def step (X : ℕ → ℕ) (s : ℕ) : ℕ := lo_step (∑ k ∈ range 16, lo_abs (X (lo_back (16 * s) 16 k)))

/-- The table of the sketches, with one number for each pair. -/
def sketch (couple : ℕ → ℕ → ℕ → ℕ) (step X : ℕ → ℕ) (i : ℕ) : ℕ :=
  couple (step (i / 8)) (X (2 * i)) (X (2 * i + 1))

/-- The terms of Winograd's identity that belong to one sketch alone. -/
def crosses (cross S : ℕ → ℕ) (s : ℕ) : ℕ := ∑ g ∈ range 8, cross (S (lo_back (8 * s) 8 g))

/-- The product of the stretches `a` and `b`, by the fastest method that a `threshold` allows. We
take zero, or multiply the sketches, or multiply all digits. -/
def quickStretch (A X : ℕ → ℕ) (threshold a b : ℕ) : ℕ :=
  let first := step fun i => lo_lowered (raised A i)
  let S := sketch lo_left_sketch first (raised A)
  let T := sketch lo_right_sketch (step X) X
  if first a * step X b ≤ threshold then lo_zero
  else if first a * step X b / lo_limb < threshold then
    lo_rough (first a * step X b) <| crosses lo_left_cross S a + crosses lo_right_cross T b -
      ∑ g ∈ range 8, lo_cross (S (lo_back (8 * a) 8 g) - T (lo_back (8 * b) 8 g))
  else stretchDot A X a b

/-- The same as `longDot`, but it may err by a further `tolerance`. -/
def quickDot (A X : ℕ → ℕ) (tolerance n left right : ℕ) : ℕ :=
  lo_long n left right <| ∑ s ∈ range (lo_stretches n),
    quickStretch A X (lo_threshold tolerance n) (left / 16 + s) (right / 16 + s)

variable {A X : ℕ → ℕ} {v η : ℕ → ℝ} {a b c d k n t u x left right : ℕ}

/-! ### One sketch -/

theorem lowered_raised : lo_lowered (raised A k) = A k := Nat.add_sub_cancel_left ..

theorem sum_back_one (F : ℕ → ℕ) :
    ∑ k ∈ range n, F (lo_back a n k) = ∑ k ∈ range n, F (a + k) := sum_back (fun i _ => F i) a a

/-- A valid step bounds its stretch, whose entries are valid too. -/
theorem of_step_lt (valid : step X a < lo_invalid) :
    (∀ k < 16, X (16 * a + k) < lo_invalid) ∧
    ∑ k ∈ range 16, lo_abs (X (16 * a + k)) ≤ step X a * lo_span := by
  rw [step, sum_back_one (lo_abs <| X ·), lo_step] at *
  --> valid : (if ∑ k ∈ range 16, lo_abs (X (16 * a + k)) < 128 * lo_one then (∑ k ∈ range 16, lo_abs (X (16 * a + k)) + (lo_span - 1)) / lo_span else lo_invalid) < lo_invalid
  --> ⊢ … ∧ … ≤ (if ∑ k ∈ range 16, lo_abs (X (16 * a + k)) < 128 * lo_one then (∑ k ∈ range 16, lo_abs (X (16 * a + k)) + (lo_span - 1)) / lo_span else lo_invalid) * lo_span
  have small := by_contra fun out => valid.ne (ite_eq_right out)
  --> small : ∑ k ∈ range 16, lo_abs (X (16 * a + k)) < 128 * lo_one
  exact ⟨valid_of_sum_lt small, by rw [ite_eq_left small, lo_span]; /-> ⊢ … ≤ (… + (536870912 - 1)) / 536870912 * 536870912 -/ lia⟩

theorem abs_le_step (valid : step X a < lo_invalid) (hk : k < 16) :
    lo_abs (X (16 * a + k)) ≤ step X a * lo_span :=
  (of_step_lt valid).2.trans'
    (single_le_sum (f := fun k => lo_abs (X (16 * a + k))) (by simp) (mem_range.2 hk))

/-- The multiple of the step `u` that stands for `x`. -/
def multipleOf (u x : ℕ) : ℝ := lo_steps u x - lo_span

/-- The multiple that stands for `x` is within half a step of it. -/
theorem steps_spec (pos : 0 < u) (le : lo_abs x ≤ u * lo_span) :
    lo_steps u x ≤ 2 * lo_span ∧ |lo_value x - u * lo_ulp * multipleOf u x| ≤ u / 2 * lo_ulp := by
  obtain ⟨low, high⟩ := (Nat.div_eq_iff pos).1 ((lo_steps.eq_1 u x).trans (ite_eq_left pos)).symm
  --> low : lo_steps u x * u ≤ x + (u * lo_span + u / 2) - lo_zero
  --> high : x + (u * lo_span + u / 2) - lo_zero ≤ lo_steps u x * u + u - 1
  have close : lo_steps u x * u < (2 * lo_span + 1) * u ∧
      2 * (lo_zero + lo_steps u x * u) ≤ 2 * (x + u * lo_span) + u ∧
      2 * (x + u * lo_span) ≤ 2 * (lo_zero + lo_steps u x * u) + u := by
    generalize lo_steps u x * u = y at *
    --> y : ℕ;  low : y ≤ x + (u * lo_span + u / 2) - lo_zero
    --> high : x + (u * lo_span + u / 2) - lo_zero ≤ y + u - 1
    --> ⊢ y < (2 * lo_span + 1) * u ∧ 2 * (lo_zero + y) ≤ 2 * (x + u * lo_span) + u ∧ 2 * (x + u * lo_span) ≤ 2 * (lo_zero + y) + u
    unfold lo_abs lo_span at *
    --> le : (if x < lo_zero then lo_zero - x else x - lo_zero) ≤ u * 536870912
    --> low : y ≤ x + (u * 536870912 + u / 2) - lo_zero
    --> high : x + (u * 536870912 + u / 2) - lo_zero ≤ y + u - 1
    --> ⊢ y < (2 * 536870912 + 1) * u ∧ 2 * (lo_zero + y) ≤ 2 * (x + u * 536870912) + u ∧ 2 * (x + u * 536870912) ≤ 2 * (lo_zero + y) + u
    lia
  refine ⟨Nat.le_of_lt_succ (Nat.lt_of_mul_lt_mul_right close.1), ?_⟩
  --> ⊢ |lo_value x - ↑u * lo_ulp * multipleOf u x| ≤ ↑u / 2 * lo_ulp
  rify [lo_value_eq, multipleOf, lo_ulp_eq, abs_le] at close ⊢
  --> close : ↑(lo_steps u x) * ↑u < (2 * ↑lo_span + 1) * ↑u ∧ 2 * (↑lo_zero + ↑(lo_steps u x) * ↑u) ≤ 2 * (↑x + ↑u * ↑lo_span) + ↑u ∧ 2 * (↑x + ↑u * ↑lo_span) ≤ 2 * (↑lo_zero + ↑(lo_steps u x) * ↑u) + ↑u
  --> ⊢ -(↑u / 2 * (2 ^ 56)⁻¹) ≤ (↑x - ↑lo_zero) * (2 ^ 56)⁻¹ - ↑u * (2 ^ 56)⁻¹ * (↑(lo_steps u x) - ↑lo_span) ∧ (↑x - ↑lo_zero) * (2 ^ 56)⁻¹ - ↑u * (2 ^ 56)⁻¹ * (↑(lo_steps u x) - ↑lo_span) ≤ ↑u / 2 * (2 ^ 56)⁻¹
  constructor <;> linarith only [close.2.1, close.2.2]

/-! ### Two sketches -/

theorem cross_sub (h : c ≤ a ∧ d ≤ b ∧ a ≤ 4 * lo_span) :
    lo_cross (lo_couple a b - lo_couple c d) = (a - c) * (b - d) := by
  unfold lo_cross lo_couple lo_span at *
  --> h : c ≤ a ∧ d ≤ b ∧ a ≤ 4 * 536870912
  --> ⊢ (a + 4294967296 * b - (c + 4294967296 * d)) % 4294967296 * ((a + 4294967296 * b - (c + 4294967296 * d)) / 4294967296) = (a - c) * (b - d)
  congr 1 <;> lia

/-- Winograd's identity, for a pair of multiples from each sketch. -/
theorem cross_eq (ha : a ≤ 2 * lo_span) (hb : b ≤ 2 * lo_span) (hc : c ≤ 2 * lo_span)
    (hd : d ≤ 2 * lo_span) :
    letI S := lo_couple a b + lo_couple (2 * lo_span) (2 * lo_span)
    letI T := lo_couple d c
    ∃ rest : ℕ, lo_left_cross S + lo_right_cross T = lo_cross (S - T) + rest ∧
      (rest : ℝ) =
        (a - lo_span) * (c - lo_span) + (b - lo_span) * (d - lo_span) + 2 * lo_span ^ 2 := by
  rw [show lo_couple a b + _ = lo_couple (a + 2 * lo_span) (b + 2 * lo_span) by grind [lo_couple],
    lo_left_cross, lo_right_cross, cross_sub (by omega), cross_sub (by omega), cross_sub (by omega)]
  --> ⊢ ∃ rest, (a + 2 * lo_span - lo_span) * (b + 2 * lo_span - lo_span) - lo_span ^ 2 + ((3 * lo_span - d) * (3 * lo_span - c) - lo_span ^ 2) = (a + 2 * lo_span - d) * (b + 2 * lo_span - c) + rest ∧ …
  generalize lo_span = M at *
  --> M : ℕ;  ha : a ≤ 2 * M;  hb : b ≤ 2 * M;  hc : c ≤ 2 * M;  hd : d ≤ 2 * M
  --> ⊢ ∃ rest, (a + 2 * M - M) * (b + 2 * M - M) - M ^ 2 + ((3 * M - d) * (3 * M - c) - M ^ 2) = (a + 2 * M - d) * (b + 2 * M - c) + rest ∧ ↑rest = (↑a - ↑M) * (↑c - ↑M) + (↑b - ↑M) * (↑d - ↑M) + 2 * ↑M ^ 2
  have large {x y} (h : M ≤ x ∧ M ≤ y) : ((x * y - M ^ 2 : ℕ) : ℝ) = x * y - M ^ 2 := by
    simp [sq, Nat.mul_le_mul h.1 h.2]
  have range {x y} (hx : x ≤ 2 * M) (hy : y ≤ 2 * M) : (0 : ℝ) ≤ (x - M) * (y - M) + M ^ 2 := by
    rify at hx hy
    --> hx : ↑x ≤ 2 * ↑M;  hy : ↑y ≤ 2 * ↑M
    nlinarith [mul_nonneg (x.cast_nonneg (α := ℝ)) y.cast_nonneg]
  have split {x y : ℕ} {z : ℝ} (pos : 0 ≤ z) (eq : x = y + z) : ∃ r : ℕ, x = y + r ∧ r = z :=
    have ⟨r, h⟩ :=
      Nat.exists_eq_add_of_le (Nat.cast_le.1 (eq.ge.trans' (le_add_of_nonneg_right pos)))
    ⟨r, h, by simpa [h] using eq⟩
  refine split (by linarith [range ha hc, range hb hd]) ?_
  --> ⊢ ↑(… + ((3 * M - d) * (3 * M - c) - M ^ 2)) = ↑((a + 2 * M - d) * (b + 2 * M - c)) + (… + 2 * ↑M ^ 2)
  rw [Nat.cast_add, large (by omega), large (by omega)]
  --> ⊢ ↑(a + 2 * M - M) * ↑(b + 2 * M - M) - ↑M ^ 2 + (↑(3 * M - d) * ↑(3 * M - c) - ↑M ^ 2) = …
  simp (disch := omega) only [Nat.cast_mul, Nat.cast_sub, Nat.cast_add]
  --> ⊢ (↑a + ↑2 * ↑M - ↑M) * (↑b + ↑2 * ↑M - ↑M) - ↑M ^ 2 + ((↑3 * ↑M - ↑d) * (↑3 * ↑M - ↑c) - ↑M ^ 2) = (↑a + ↑2 * ↑M - ↑d) * (↑b + ↑2 * ↑M - ↑c) + …
  ring

/-- The error in multiplying Winograd's total `x` by the product `u` of two steps. The `64` is the
total's offset. -/
theorem abs_rough_sub_le (small : u ≤ 2 ^ 51) (x : ℕ) :
    |lo_value (lo_rough u x) - u * lo_ulp * (x * lo_ulp - 64)| ≤ (u / lo_limb + 1) * lo_ulp := by
  have parts := congr(x / lo_limb * $(u.div_add_mod lo_limb))
  --> parts : x / lo_limb * (lo_limb * (u / lo_limb) + u % lo_limb) = x / lo_limb * u
  have close : lo_limb * (lo_rough u x + 64 * u) ≤ lo_limb * lo_zero + x / lo_limb * u ∧
      lo_limb * lo_zero + x / lo_limb * u ≤ lo_limb * (lo_rough u x + 64 * u + 1) := by
    rw [← parts, mul_add (x / _), mul_left_comm (x / _), lo_rough]
    --> ⊢ lo_limb * (lo_zero - 64 * u + x / lo_limb * (u / lo_limb) + x / lo_limb * (u % lo_limb) / lo_limb + 64 * u) ≤ lo_limb * lo_zero + (lo_limb * (x / lo_limb * (u / lo_limb)) + x / lo_limb * (u % lo_limb)) ∧ lo_limb * lo_zero + (lo_limb * (x / lo_limb * (u / lo_limb)) + x / lo_limb * (u % lo_limb)) ≤ lo_limb * (lo_zero - 64 * u + x / lo_limb * (u / lo_limb) + x / lo_limb * (u % lo_limb) / lo_limb + 64 * u + 1)
    generalize x / lo_limb * (u / _) = high, x / lo_limb * (u % _) = low
    --> high low : ℕ
    --> ⊢ lo_limb * (lo_zero - 64 * u + high + low / lo_limb + 64 * u) ≤ lo_limb * lo_zero + (lo_limb * high + low) ∧ lo_limb * lo_zero + (lo_limb * high + low) ≤ lo_limb * (lo_zero - 64 * u + high + low / lo_limb + 64 * u + 1)
    unfold lo_limb lo_zero
    --> ⊢ 268435456 * (144115188075855872 - 64 * u + high + low / 268435456 + 64 * u) ≤ 268435456 * 144115188075855872 + (268435456 * high + low) ∧ 268435456 * 144115188075855872 + (268435456 * high + low) ≤ 268435456 * (144115188075855872 - 64 * u + high + low / 268435456 + 64 * u + 1)
    lia
  obtain ⟨low, high⟩ := sub_div_limb_mem x
  --> low : 0 ≤ ↑x / ↑lo_limb - ↑(x / lo_limb);  high : ↑x / ↑lo_limb - ↑(x / lo_limb) ≤ 1
  generalize x / lo_limb = y at close low high
  --> y : ℕ
  --> close : lo_limb * (lo_rough u x + 64 * u) ≤ lo_limb * lo_zero + y * u ∧ lo_limb * lo_zero + y * u ≤ …
  --> low : 0 ≤ ↑x / ↑lo_limb - ↑y;  high : ↑x / ↑lo_limb - ↑y ≤ 1
  have pos := u.cast_nonneg (α := ℝ)
  --> pos : 0 ≤ ↑u
  rify [lo_value_eq, lo_ulp_eq, lo_limb, abs_le] at close low high ⊢
  --> low : 0 ≤ ↑x / 268435456 - ↑y;  high : ↑x / 268435456 - ↑y ≤ 1
  --> close : 268435456 * (↑(lo_rough u x) + 64 * ↑u) ≤ 268435456 * ↑lo_zero + ↑y * ↑u ∧ 268435456 * ↑lo_zero + ↑y * ↑u ≤ 268435456 * (↑(lo_rough u x) + 64 * ↑u + 1)
  --> ⊢ -((↑u / 268435456 + 1) * (2 ^ 56)⁻¹) ≤ (↑(lo_rough u x) - ↑lo_zero) * (2 ^ 56)⁻¹ - ↑u * (2 ^ 56)⁻¹ * (↑x * (2 ^ 56)⁻¹ - 64) ∧ (↑(lo_rough u x) - ↑lo_zero) * (2 ^ 56)⁻¹ - ↑u * (2 ^ 56)⁻¹ * (↑x * (2 ^ 56)⁻¹ - 64) ≤ (↑u / 268435456 + 1) * (2 ^ 56)⁻¹
  constructor <;> nlinarith only [close.1, close.2, low, high, pos]

section

variable (hA : step A a < lo_invalid) (hX : step X b < lo_invalid)
include hA hX

/-- The steps of two stretches bound their product. -/
theorem abs_stretch_le :
    |∑ k ∈ range 16, lo_value (A (16 * a + k)) * lo_value (X (16 * b + k))| ≤
      4 * (step A a * step X b : ℕ) * lo_ulp := by
  have := lo_ulp_pos
  --> this : 0 < lo_ulp
  grw [abs_sum_le_sum_abs]
  --> ⊢ ∑ i ∈ range 16, |lo_value (A (16 * a + i)) * lo_value (X (16 * b + i))| ≤ 4 * ↑(step A a * step X b) * lo_ulp
  simp only [abs_mul, abs_value_eq, mul_mul_mul_comm _ lo_ulp, ← sum_mul, ← Nat.cast_mul,
    ← Nat.cast_sum]
  --> ⊢ ↑(∑ x ∈ range 16, lo_abs (A (16 * a + x)) * lo_abs (X (16 * b + x))) * (lo_ulp * lo_ulp) ≤ 4 * ↑(step A a * step X b) * lo_ulp
  grw [sum_le_sum fun k hk => Nat.mul_le_mul_right _ (abs_le_step hA (mem_range.1 hk)), ← mul_sum,
    (of_step_lt hX).2]
  --> ⊢ ↑(step A a * lo_span * (step X b * lo_span)) * (lo_ulp * lo_ulp) ≤ 4 * ↑(step A a * step X b) * lo_ulp
  exact le_of_eq (by push_cast [lo_span, lo_ulp_eq]; /-> ⊢ ↑(step A a) * 536870912 * (↑(step X b) * 536870912) * ((2 ^ 56)⁻¹ * (2 ^ 56)⁻¹) = 4 * (↑(step A a) * ↑(step X b)) * (2 ^ 56)⁻¹ -/ ring)

variable (pos : 0 < step A a ∧ 0 < step X b)
include pos

/-- The steps of two stretches bound the error of multiplying their sketches instead. -/
theorem abs_multiples_sub_le :
    letI u := step A a * step X b
    |u * lo_ulp ^ 2 * ∑ k ∈ range 16,
          multipleOf (step A a) (A (16 * a + k)) * multipleOf (step X b) (X (16 * b + k)) -
        ∑ k ∈ range 16, lo_value (A (16 * a + k)) * lo_value (X (16 * b + k))| ≤
      u * (lo_span + 4) * lo_ulp ^ 2 := by
  have ulp := lo_ulp_pos
  --> ulp : 0 < lo_ulp
  have term {x y x' y' δ ε : ℝ} (hx : |x - x'| ≤ δ) (hy : |y - y'| ≤ ε) :
      |x' * y' - x * y| ≤ δ * ε + δ * |y| + |x| * ε := by
    grw [← hy, ← hx, ← abs_mul, ← abs_mul, ← abs_mul, ← abs_sub, ← abs_sub]
    --> ⊢ |x' * y' - x * y| ≤ |(x - x') * (y - y') - (x - x') * y - x * (y - y')|
    exacts [(congrArg _ (by ring)).le, (abs_nonneg _).trans hx]
  have all := (abs_sum_le_sum_abs ..).trans <| sum_le_sum fun k hk =>
    term (steps_spec pos.1 (abs_le_step hA (mem_range.1 hk))).2
      (steps_spec pos.2 (abs_le_step hX (mem_range.1 hk))).2
  --> all : |∑ i ∈ range 16, (↑(step A a) * lo_ulp * multipleOf (step A a) (A (16 * a + i)) * (↑(step X b) * lo_ulp * multipleOf (step X b) (X (16 * b + i))) - lo_value (A (16 * a + i)) * lo_value (X (16 * b + i)))| ≤ ∑ i ∈ range 16, (↑(step A a) / 2 * lo_ulp * (↑(step X b) / 2 * lo_ulp) + ↑(step A a) / 2 * lo_ulp * |lo_value (X (16 * b + i))| + |lo_value (A (16 * a + i))| * (↑(step X b) / 2 * lo_ulp))
  simp only [sum_add_distrib, sum_sub_distrib, mul_mul_mul_comm _ (multipleOf ..), sum_const,
    card_range] at all
  simp only [abs_value_eq, ← mul_sum, ← sum_mul, ← Nat.cast_sum] at all
  --> all : |↑(step A a) * lo_ulp * (↑(step X b) * lo_ulp) * ∑ i ∈ range 16, … * … - ∑ x ∈ range 16, lo_value (A (16 * a + x)) * lo_value (X (16 * b + x))| ≤ 16 • (↑(step A a) / 2 * lo_ulp * (↑(step X b) / 2 * lo_ulp)) + ↑(step A a) / 2 * lo_ulp * (↑(∑ x ∈ range 16, lo_abs (X (16 * b + x))) * lo_ulp) + ↑(∑ x ∈ range 16, lo_abs (A (16 * a + x))) * lo_ulp * (↑(step X b) / 2 * lo_ulp)
  grw [(of_step_lt hA).2, (of_step_lt hX).2] at all
  --> all : … ≤ … + ↑(step A a) / 2 * lo_ulp * (↑(step X b * lo_span) * lo_ulp) + ↑(step A a * lo_span) * lo_ulp * (↑(step X b) / 2 * lo_ulp)
  exact le_of_eq_of_le (by congr 3; push_cast; ring) (all.trans_eq (by push_cast; /-> ⊢ 16 • (↑(step A a) / 2 * lo_ulp * (↑(step X b) / 2 * lo_ulp)) + ↑(step A a) / 2 * lo_ulp * (↑(step X b) * ↑lo_span * lo_ulp) + ↑(step A a) * ↑lo_span * lo_ulp * (↑(step X b) / 2 * lo_ulp) = ↑(step A a) * ↑(step X b) * (↑lo_span + 4) * lo_ulp ^ 2 -/ ring))

/-- The checker finds the product of the multiples exactly, plus a constant. -/
theorem total_eq :
    letI S := sketch lo_left_sketch (step A) (raised A)
    letI T := sketch lo_right_sketch (step X) X
    (crosses lo_left_cross S a + crosses lo_right_cross T b -
        ∑ g ∈ range 8, lo_cross (S (lo_back (8 * a) 8 g) - T (lo_back (8 * b) 8 g)) : ℕ) =
      ∑ k ∈ range (2 * 8),
          multipleOf (step A a) (A (16 * a + k)) * multipleOf (step X b) (X (16 * b + k)) +
        16 * lo_span ^ 2 := by
  have first (k) (hk : k < 16) := (steps_spec pos.1 (abs_le_step hA hk)).1
  --> first : ∀ k < 16, lo_steps (step A a) (A (16 * a + k)) ≤ 2 * lo_span
  have second (k) (hk : k < 16) := (steps_spec pos.2 (abs_le_step hX hk)).1
  --> second : ∀ k < 16, lo_steps (step X b) (X (16 * b + k)) ≤ 2 * lo_span
  choose! rest split value using fun g (_ : g ∈ range 8) => cross_eq (first (2 * g) (by grind))
    (first (2 * g + 1) (by grind)) (second (2 * g) (by grind)) (second (2 * g + 1) (by grind))
  --> rest : ℕ → ℕ
  --> value : ∀ g ∈ range 8, ↑(rest g) = (↑(lo_steps (step A a) (A (16 * a + 2 * g))) - ↑lo_span) * (↑(lo_steps (step X b) (X (16 * b + 2 * g))) - ↑lo_span) + (↑(lo_steps (step A a) (A (16 * a + (2 * g + 1)))) - ↑lo_span) * (↑(lo_steps (step X b) (X (16 * b + (2 * g + 1)))) - ↑lo_span) + 2 * ↑lo_span ^ 2
  have read (couple step X s g) (_ : g ∈ range 8) : sketch couple step X (8 * s + g) =
      couple (step s) (X (16 * s + 2 * g)) (X (16 * s + (2 * g + 1))) := by
    unfold sketch
    --> ⊢ couple (step ((8 * s + g) / 8)) (X (2 * (8 * s + g))) (X (2 * (8 * s + g) + 1)) = …
    congr 2 <;> grind
  rw [crosses, crosses, ← sum_add_distrib,
    sum_back fun i k => lo_cross (sketch _ _ _ i - sketch _ _ _ k),
    sum_back fun i k => lo_left_cross (sketch _ _ _ i) + lo_right_cross (sketch _ _ _ k)]
  --> ⊢ ↑(∑ k ∈ range 8, (lo_left_cross (sketch lo_left_sketch (step A) (raised A) (8 * a + k)) + lo_right_cross (sketch lo_right_sketch (step X) X (8 * b + k))) - ∑ k ∈ range 8, lo_cross (sketch lo_left_sketch (step A) (raised A) (8 * a + k) - sketch lo_right_sketch (step X) X (8 * b + k))) = …
  simp +contextual only [read, lo_left_sketch, lo_right_sketch, lowered_raised, split]
  rw [sum_add_distrib, Nat.add_sub_cancel_left, Nat.cast_sum, sum_congr rfl value, sum_add_distrib,
    sum_range_blocks]
  simp only [sum_range_succ _ 1, sum_range_one, add_zero, multipleOf, sum_const, card_range]
  ring

end

/-! ### The choice -/

/-- The exact product of two numbers is within `η` of `v`, unless the first is invalid and the
second isn't zero. -/
def NearTerm (Y X : ℕ) (v η : ℝ) : Prop :=
  Y < lo_invalid ∨ lo_value X = 0 → |lo_value Y * lo_value X - v| ≤ η

/-- Whichever method it takes, a stretch errs by little more than four times the threshold. -/
theorem near_quickStretch (small : t ≤ 2 ^ 23)
    (h : ∀ k < 16, NearTerm (A (16 * a + k)) (X (16 * b + k)) (v k) (η k)) :
    Near (quickStretch A X t a b) (∑ k ∈ range 16, v k)
      (∑ k ∈ range 16, η k + (4 * t + 32) * lo_ulp) := by
  have ulp := lo_ulp_pos
  --> ulp : 0 < lo_ulp
  have exact {Y ε} (valid : ∀ k < 16, _) (near : Near Y _ ε) :=
    (near.trans <| (congrArg _ (sum_sub_distrib ..)).ge.trans <| (abs_sum_le_sum_abs ..).trans <|
      sum_le_sum fun k hk => h k (mem_range.1 hk) (valid k (mem_range.1 hk))).mono rfl
      (add_comm ..).le
  --> exact : ∀ {Y : ℕ} {ε : ℝ}, (∀ k < 16, A (16 * a + k) < lo_invalid ∨ lo_value (X (16 * b + k)) = 0) → Near Y (∑ x ∈ range 16, lo_value (A (16 * a + x)) * lo_value (X (16 * b + x))) ε → Near Y (∑ x ∈ range 16, v x) (∑ i ∈ range 16, η i + ε)
  simp only [quickStretch, lowered_raised]
  eta_reduce
  -- One stretch may be zero.
  obtain zero | pos := (step A a * step X b).eq_zero_or_pos
  --> zero : step A a * step X b = 0  ⊢ (long)
  · have vanish {X a} (zero : step X a = 0) (k) (hk : k < 16) : lo_value (X (16 * a + k)) = 0 := by
      grw [← abs_nonpos_iff, abs_value_eq, abs_le_step (zero.trans_lt (by decide)) hk, zero]
      --> ⊢ ↑(0 * lo_span) * lo_ulp ≤ 0
      simp
    replace vanish (k hk) := (mul_eq_zero.1 zero).imp (vanish · k hk) (vanish · k hk)
    --> vanish : ∀ k < 16, lo_value (A (16 * a + k)) = 0 ∨ lo_value (X (16 * b + k)) = 0  ⊢ (long)
    rw [ite_eq_left (zero.trans_le t.zero_le)]
    --> ⊢ Near lo_zero ((range 16).sum v) ((range 16).sum η + (4 * ↑t + 32) * lo_ulp)
    exact exact (fun k hk => (vanish k hk).imp_left fun h => valid_of_abs_lt (by simp [h])) <|
      (Near.of_eq lo_value_zero).mono (sum_eq_zero (by simpa using vanish)) (by positivity)
  -- Otherwise both steps are valid, if their product is small.
  --> pos : step A a * step X b > 0  ⊢ (long)
  replace pos := CanonicallyOrderedAdd.mul_pos.1 pos
  --> pos : 0 < step A a ∧ 0 < step X b  ⊢ (long)
  have valid (le : step A a * step X b ≤ 2 ^ 51) :
      step A a < lo_invalid ∧ step X b < lo_invalid := by
    constructor <;> rw [lo_invalid] <;> nlinarith only [le, pos.1, pos.2]
  split_ifs with tiny rough
  --> tiny : step A a * step X b ≤ t
  --> ⊢ Near lo_zero ((range 16).sum v) ((range 16).sum η + (4 * ↑t + 32) * lo_ulp)
  · obtain ⟨hA, hX⟩ := valid (by omega)
    --> hA : step A a < lo_invalid;  hX : step X b < lo_invalid
    refine exact (.inl <| (of_step_lt hA).1 · ·) fun _ => ?_
    --> x✝ : lo_zero < lo_invalid
    --> ⊢ |lo_value lo_zero - ∑ x ∈ range 16, lo_value (A (16 * a + x)) * lo_value (X (16 * b + x))| ≤ (4 * ↑t + 32) * lo_ulp
    grw [lo_value_zero, zero_sub, abs_neg, abs_stretch_le hA hX, tiny]
    --> ⊢ 4 * ↑t * lo_ulp ≤ (4 * ↑t + 32) * lo_ulp
    linarith
  --> tiny : ¬step A a * step X b ≤ t;  rough : step A a * step X b / lo_limb < t
  --> ⊢ Near (lo_rough (step A a * step X b) (crosses lo_left_cross (sketch lo_left_sketch (step A) (raised A)) a + crosses lo_right_cross (sketch lo_right_sketch (step X) X) b - ∑ x ∈ range 8, lo_cross (sketch lo_left_sketch (step A) (raised A) (lo_back (8 * a) 8 x) - sketch lo_right_sketch (step X) X (lo_back (8 * b) 8 x)))) ((range 16).sum v) ((range 16).sum η + (4 * ↑t + 32) * lo_ulp)
  · rw [Nat.div_lt_iff_lt_mul (by decide), lo_limb] at rough
    --> rough : step A a * step X b < t * 268435456
    obtain ⟨hA, hX⟩ := valid (by lia)
    --> hA : step A a < lo_invalid;  hX : step X b < lo_invalid
    refine exact (.inl <| (of_step_lt hA).1 · ·) <|
      .mono (.trans (.mono (fun _ => abs_rough_sub_le (by lia) _) ?_ le_rfl)
        (abs_multiples_sub_le hA hX pos)) rfl ?_
    --> ⊢ ↑(step A a * step X b) * lo_ulp ^ 2 * ∑ k ∈ range 16, multipleOf (step A a) (A (16 * a + k)) * multipleOf (step X b) (X (16 * b + k)) = ↑(step A a * step X b) * lo_ulp * (↑… * lo_ulp - 64)
    · rw [total_eq hA hX pos, lo_ulp_eq, lo_span]
      --> ⊢ ↑(step A a * step X b) * (2 ^ 56)⁻¹ ^ 2 * … = ↑(step A a * step X b) * (2 ^ 56)⁻¹ * ((∑ k ∈ range (2 * 8), multipleOf (step A a) (A (16 * a + k)) * multipleOf (step X b) (X (16 * b + k)) + 16 * ↑536870912 ^ 2) * (2 ^ 56)⁻¹ - 64)
      ring
    --> ⊢ (↑(step A a * step X b) / ↑lo_limb + 1) * lo_ulp + ↑(step A a * step X b) * (↑lo_span + 4) * lo_ulp ^ 2 ≤ (4 * ↑t + 32) * lo_ulp
    · grw [rough]
      --> ⊢ (↑(t * 268435456) / ↑lo_limb + 1) * lo_ulp + ↑(t * 268435456) * (↑lo_span + 4) * lo_ulp ^ 2 ≤ (4 * ↑t + 32) * lo_ulp
      push_cast [lo_ulp_eq, lo_span, lo_limb]
      --> ⊢ (↑t * 268435456 / 268435456 + 1) * (2 ^ 56)⁻¹ + ↑t * 268435456 * (536870912 + 4) * (2 ^ 56)⁻¹ ^ 2 ≤ (4 * ↑t + 32) * (2 ^ 56)⁻¹
      linarith [t.cast_nonneg (α := ℝ)]
  --> tiny : ¬step A a * step X b ≤ t;  rough : ¬step A a * step X b / lo_limb < t
  --> ⊢ Near (stretchDot A X a b) ((range 16).sum v) ((range 16).sum η + (4 * ↑t + 32) * lo_ulp)
  · exact (near_stretch fun k hk range =>
      h k hk <| .inl <| (max_le_iff.1 range).1.trans_lt (by decide)).mono rfl (by simp [ulp])

/-- **The product of two long rows**, if the right one is exact. The tolerance is `t` units in the
last place. -/
theorem near_quickDot {ε : ℝ} (h : ∀ k < n, Near (A (left + k)) (v k) ε)
    (zero : ∀ k < lo_padded n, n ≤ k → A (left + k) = lo_zero ∨ X (right + k) = lo_zero) :
    Near (quickDot A X t n left right) (∑ k ∈ range n, v k * lo_value (X (right + k)))
      (ε * ∑ k ∈ range n, |lo_value (X (right + k))| + (t + 2 * lo_padded n : ℕ) * lo_ulp) := by
  rw [quickDot, mul_sum]
  --> ⊢ Near (lo_long n left right (∑ s ∈ range (lo_stretches n), quickStretch A X (lo_threshold t n) (left / 16 + s) (right / 16 + s))) … (∑ i ∈ range n, ε * |lo_value (X (right + i))| + ↑(t + 2 * lo_padded n) * lo_ulp)
  refine (near_long (Good := fun i k => NearTerm (A i) (X k)) (near_quickStretch (min_le_right ..))
    (fun k hk valid => ?_) fun k hk out => ?_).mono rfl (add_le_add le_rfl ?_)
  --> k : ℕ;  hk : k < n;  valid : A (left + k) < lo_invalid ∨ lo_value (X (right + k)) = 0
  --> ⊢ |lo_value (A (left + k)) * lo_value (X (right + k)) - v k * lo_value (X (right + k))| ≤ ε * |lo_value (X (right + k))|
  · obtain valid | zero := valid
    --> valid : A (left + k) < lo_invalid
    exacts [by grw [← sub_mul, abs_mul, h k hk valid], by simp [zero]]
  --> k : ℕ;  hk : k < lo_padded n;  out : n ≤ k  ⊢ NearTerm (A (left + k)) (X (right + k)) 0 0
  · obtain h | h := zero k hk out <;> simp [NearTerm, h]
  --> ⊢ ↑(lo_stretches n) * ((4 * ↑(min (t / (4 * lo_stretches n)) (2 ^ 23)) + 32) * lo_ulp) ≤ ↑(t + 2 * lo_padded n) * lo_ulp
  · have := lo_ulp_pos
    --> this : 0 < lo_ulp
    grw [min_le_left, ← mul_assoc, lo_padded]
    --> ⊢ ↑(lo_stretches n) * (4 * ↑(t / (4 * lo_stretches n)) + 32) * lo_ulp ≤ ↑(t + 2 * (16 * lo_stretches n)) * lo_ulp
    gcongr
    --> ⊢ ↑(lo_stretches n) * (4 * ↑(t / (4 * lo_stretches n)) + 32) ≤ ↑(t + 2 * (16 * lo_stretches n))
    norm_cast
    --> ⊢ lo_stretches n * (4 * (t / (4 * lo_stretches n)) + 32) ≤ t + 2 * (16 * lo_stretches n)
    linarith [t.div_mul_le_self (4 * lo_stretches n)]

end Jellium.Parquet

end

end Jellium.Lower.Parquet.Sketches

section Jellium.Lower.Parquet.Factors

/-!
# The products at one node

The error of an entry of a product depends on the norms and the errors of its two columns. So the
errors form matrices of low rank, whose norms and traces are easy to bound. The weight is large only
in a thin shell, so we measure the columns with it, by the computed diagonal of their own product.

Of the weight we use one triangle, which keeps the shape of a staircase, and then we symmetrise.

We call an error *slight* if both its norm and its trace are small. The results are
`Node.approximates_cubic` and `Node.approximates_quadratic`.
-/

open Finset Numerics Jellium.Oscillator
open scoped Shortcuts

noncomputable section

namespace Jellium.Parquet

variable {X V G Δ Δ' : Blocks} {S : ℕ → Subshell → Subshell → ℕ} {u v : ℕ × Subshell → ℝ}
  {r r' ε ε' : ℝ} {m i k t : ℕ} {b c : Subshell}

/-! ### Small matrices -/

/-- The sum over all columns. -/
def overColumns (u : ℕ × Subshell → ℝ) : ℝ :=
  ∑ m ∈ range (lo_order + 1), ∑ b ∈ keptSubshells lo_order m, u (m, b)

theorem overColumns_eq :
    overColumns u = ∑ i ∈ range (lo_order + 1) ×ˢ subshells lo_order with IsColumn i, u i :=
  (sum_finset_product _ _ _ (by grind)).symm

theorem IsLaidOut.overColumns_eq (H : IsLaidOut) :
    overColumns u =
      ∑ m ∈ range (lo_order + 1), ∑ k ∈ range (lo_below m (lo_top + 1)), u (m, subshellAt m k) :=
  sum_congr rfl fun _ hm => H.sum_keptSubshells (mem_range_succ_iff.1 hm) _

theorem euclideanLE_columns_iff : EuclideanLE IsColumn u r ↔ √(overColumns (u · ^ 2)) ≤ r :=
  overColumns_eq ▸ euclideanLE_iff _ (by grind)

theorem euclideanLE_entries_iff {x : Entry → ℝ} :
    EuclideanLE IsEntry x r ↔
      √(overColumns fun i => ∑ a ∈ keptSubshells lo_order i.1, x (i, a) ^ 2) ≤ r :=
  (EuclideanLE.rows_iff (t := fun i : ℕ × Subshell => keptSubshells lo_order i.1)).trans <|
    euclideanLE_columns_iff.trans (by simp (disch := positivity) only [Real.sq_sqrt])

theorem _root_.Jellium.EuclideanLE.transpose (h : EuclideanLE IsEntry (flat X) r) :
    EuclideanLE IsEntry (flat fun m a b => X m b a) r :=
  h.comp (fun i : Entry => ((i.1.1, i.2), i.1.2)) (fun _ => .symm) (by grind only)

/-- Both the norm and the trace of the matrices `Δ` are at most `ε`. -/
structure IsSlight (Δ : Blocks) (ε : ℝ) : Prop where
  norm : EuclideanLE IsEntry (flat Δ) ε
  trace : overColumns (fun i => Δ i.1 i.2 i.2) ≤ ε

theorem IsSlight.add (h : IsSlight Δ ε) (h' : IsSlight Δ' ε') :
    IsSlight (fun m b c => Δ m b c + Δ' m b c) (ε + ε') :=
  ⟨h.norm.add h'.norm, by simpa [overColumns, sum_add_distrib] using add_le_add h.trace h'.trace⟩

theorem IsSlight.const_mul (h : IsSlight Δ ε) (r : ℝ) (pos : 0 ≤ r := by positivity) :
    IsSlight (r * Δ · · ·) (r * ε) :=
  ⟨h.norm.const_mul r, by simpa [overColumns, mul_sum] using mul_le_mul_of_nonneg_left h.trace pos⟩

/-- Matrices of rank one. -/
theorem _root_.Jellium.EuclideanLE.isSlight (hu : EuclideanLE IsColumn u r)
    (hv : EuclideanLE IsColumn v r') : IsSlight (fun m b c => u (m, b) * v (m, c)) (r * r') :=
  ⟨(hu.prod hv).comp (fun i : Entry => ((i.1.1, i.2), i.1)) (fun _ => .symm) (by grind only),
    overColumns_eq.trans_le (hu.sum_mul_le hv _ (by grind))⟩

/-- Matrices with constant columns. -/
theorem IsLaidOut.isSlight (H : IsLaidOut) (hu : EuclideanLE IsColumn u r) :
    IsSlight (fun m _ c => u (m, c)) (max (overColumns u) (√lo_longest * r)) := by
  have place {i : Entry} (h : IsEntry i) := H.position_spec (limit := lo_top + 1) h.2 (by grind)
  --> place : ∀ {i : Entry}, IsEntry i → lo_position i.1.1 i.2.1 i.2.2 < lo_below i.1.1 (lo_top + 1) ∧ subshellAt i.1.1 (lo_position i.1.1 i.2.1 i.2.2) = i.2
  refine ⟨.mono (hu.comp_tagged Prod.fst (fun i : Entry => lo_position i.1.1 i.2.1 i.2.2)
      (fun _ (h : IsEntry _) => ⟨h.1, (place h).1.trans_le lo_below_mono⟩)
      fun i j hi hj same tag => ?_)
    (le_max_right ..) fun _ h _ => ⟨h, le_rfl⟩, le_max_left ..⟩
  --> i j : (ℕ × Subshell) × Subshell;  hi : IsEntry i;  hj : IsEntry j;  same : i.1 = j.1
  --> tag : lo_position i.1.1 i.2.1 i.2.2 = lo_position j.1.1 j.2.1 j.2.2  ⊢ i = j
  exact Prod.ext same (by rw [← (place hi).2, tag, same, (place hj).2])

/-! ### The errors of a square -/

/-- The numbers `S` stand for the matrices `X`. Apart from `k` units in the last place of each
entry, the errors are bounded by slight matrices plus their transposes. -/
def Approximates (S : ℕ → Subshell → Subshell → ℕ) (X : Blocks) (ε : ℝ) (k : ℕ) : Prop :=
  ∃ Δ, IsSlight Δ ε ∧ ∀ m, ∀ b ∈ keptSubshells lo_order m, ∀ c ∈ keptSubshells lo_order m,
    Near (S m b c) (X m b c) (Δ m b c + Δ m c b + k * lo_ulp)

/-- The diagonal entry `k` of the matrix of helicity `m`. -/
abbrev own (S : ℕ → Subshell → Subshell → ℕ) (m k : ℕ) : ℕ := S m (subshellAt m k) (subshellAt m k)

/-- The sum of the absolute values on the diagonals. -/
def ownSize (S : ℕ → Subshell → Subshell → ℕ) : ℕ :=
  ∑ m ∈ range (lo_order + 1), ∑ k ∈ range (lo_below m (lo_top + 1)), lo_abs (own S m k)

/-- The errors on the diagonal have a small sum, so we can take traces. -/
theorem Approximates.sum_le (h : Approximates S X ε k) (H : IsLaidOut)
    (small : ownSize S < 128 * lo_one) :
    overColumns (fun i => |lo_value (S i.1 i.2 i.2) - X i.1 i.2 i.2|) ≤ lo_trace_error ε k := by
  obtain ⟨Δ, slight, near⟩ := h
  --> Δ : Blocks;  slight : IsSlight Δ ε
  --> near : ∀ (m : ℕ), ∀ b ∈ keptSubshells lo_order m, ∀ c ∈ keptSubshells lo_order m, Near (S m b c) (X m b c) (Δ m b c + Δ m c b + ↑k * lo_ulp)
  grw [lo_trace_error, ← slight.trace, H.overColumns_eq, H.overColumns_eq, lo_columns, Nat.cast_sum,
    sum_mul, mul_sum, ← sum_add_distrib]
  --> ⊢ ∑ m ∈ range (lo_order + 1), ∑ k ∈ range (lo_below m (lo_top + 1)), |lo_value (S (m, subshellAt m k).1 (m, subshellAt m k).2 (m, subshellAt m k).2) - X (m, subshellAt m k).1 (m, subshellAt m k).2 (m, subshellAt m k).2| ≤ ∑ x ∈ range (lo_order + 1), (2 * ∑ k ∈ range (lo_below x (lo_top + 1)), Δ (x, subshellAt x k).1 (x, subshellAt x k).2 (x, subshellAt x k).2 + ↑(lo_below x (lo_top + 1)) * (↑k * lo_ulp))
  refine sum_le_sum fun m hm => ?_
  --> m : ℕ;  hm : m ∈ range (lo_order + 1)
  --> ⊢ … ≤ 2 * ∑ k ∈ range (lo_below m (lo_top + 1)), Δ (m, subshellAt m k).1 (m, subshellAt m k).2 (m, subshellAt m k).2 + ↑(lo_below m (lo_top + 1)) * (↑k * lo_ulp)
  have valid := valid_of_sum_lt ((single_le_sum (by simp) hm).trans_lt small)
  --> valid : ∀ k < lo_below m (lo_top + 1), own S m k < lo_invalid
  rw [mem_range] at hm
  --> hm : m < lo_order + 1
  exact (sum_le_sum fun i hi =>
    have mem := (H.subshellAt_spec (mem_range.1 hi)).1
    near m _ mem _ mem (valid i (mem_range.1 hi))).trans (by simp [sum_add_distrib, two_mul])

/-- How a product changes with its two columns. -/
theorem HasGram.abs_pairing_sub_le {w : Space → ℝ} (h : HasGram w G) (pos : ∀ z, 0 ≤ w z) {K : ℕ} :
    letI e := columnNorm K G (X - V) m
    |pairing K G V V m b c - pairing K G X X m b c| ≤
      e b * columnNorm K G V m c + columnNorm K G V m b * e c + e b * e c := by
  have split : pairing K G X X m b c - pairing K G V V m b c =
      pairing K G (X - V) V m b c +
        pairing K G V (X - V) m b c + pairing K G (X - V) (X - V) m b c := by
    simp only [pairing, ← sum_sub_distrib, ← sum_add_distrib, Pi.sub_apply]
    --> ⊢ ∑ x ∈ keptSubshells K m, ∑ x_1 ∈ keptSubshells K m, (X m x b * X m x_1 c * G m x x_1 - V m x b * V m x_1 c * G m x x_1) = ∑ x ∈ keptSubshells K m, ∑ x_1 ∈ keptSubshells K m, ((X m x b - V m x b) * V m x_1 c * G m x x_1 + V m x b * (X m x_1 c - V m x_1 c) * G m x x_1 + (X m x b - V m x b) * (X m x_1 c - V m x_1 c) * G m x x_1)
    congr! 2
    --> a✝¹ : x✝¹ ∈ keptSubshells K m;  a✝ : x✝ ∈ keptSubshells K m
    --> ⊢ X m x✝¹ b * X m x✝ c * G m x✝¹ x✝ - V m x✝¹ b * V m x✝ c * G m x✝¹ x✝ = (X m x✝¹ b - V m x✝¹ b) * V m x✝ c * G m x✝¹ x✝ + V m x✝¹ b * (X m x✝ c - V m x✝ c) * G m x✝¹ x✝ + (X m x✝¹ b - V m x✝¹ b) * (X m x✝ c - V m x✝ c) * G m x✝¹ x✝
    ring
  grw [abs_sub_comm, split, abs_add_three, h.abs_pairing_le pos, h.abs_pairing_le pos,
    h.abs_pairing_le pos]

/-- **From the square of the computed factor `V` to that of the true factor `X`.** -/
theorem Approximates.of_factor {w : Space → ℝ} (h : Approximates S (pairing lo_order G V V) ε k)
    (H : IsLaidOut) (small : ownSize S < 128 * lo_one) (gram : HasGram w G) (pos : ∀ z, 0 ≤ w z)
    (bound : ∀ z, w z ≤ lo_heaviest t) (error : EuclideanLE IsEntry (flat (X - V)) r) :
    Approximates S (pairing lo_order G X X)
      (ε + lo_square_error t (ownSize S * lo_ulp + lo_trace_error ε k) r) k := by
  -- The computed trace bounds the weighted norms of the columns.
  have norms : EuclideanLE IsColumn (fun i => columnNorm lo_order G V i.1 i.2)
      √(ownSize S * lo_ulp + lo_trace_error ε k) := by
    grw [euclideanLE_columns_iff, ← h.sum_le H small]
    --> ⊢ √(overColumns fun x => columnNorm lo_order G V x.1 x.2 ^ 2) ≤ √(↑(ownSize S) * lo_ulp + overColumns fun i => |lo_value (S i.1 i.2 i.2) - pairing lo_order G V V i.1 i.2 i.2|)
    simp only [H.overColumns_eq, ownSize, Nat.cast_sum, sum_mul, ← abs_value_eq, ← sum_add_distrib,
      columnNorm, Real.sq_sqrt (gram.pairing_nonneg pos)]
    --> ⊢ √(∑ x ∈ range (lo_order + 1), ∑ x_1 ∈ range (lo_below x (lo_top + 1)), pairing lo_order G V V x (subshellAt x x_1) (subshellAt x x_1)) ≤ √(∑ x ∈ range (lo_order + 1), ∑ x_1 ∈ range (lo_below x (lo_top + 1)), (|lo_value (own S x x_1)| + |lo_value (S x (subshellAt x x_1) (subshellAt x x_1)) - pairing lo_order G V V x (subshellAt x x_1) (subshellAt x x_1)|))
    gcongr
    --> a✝¹ : x✝ ∈ range (lo_order + 1);  x : ℕ;  a✝ : x ∈ range (lo_below x✝ (lo_top + 1))
    --> ⊢ pairing lo_order G V V x✝ (subshellAt x✝ x) (subshellAt x✝ x) ≤ |lo_value (own S x✝ x)| + |lo_value (S x✝ (subshellAt x✝ x) (subshellAt x✝ x)) - pairing lo_order G V V x✝ (subshellAt x✝ x) (subshellAt x✝ x)|
    grw [← abs_sub, sub_sub_cancel, ← le_abs_self]
  -- For their errors we take the largest weight.
  have errors : EuclideanLE IsColumn (fun i => columnNorm lo_order G (X - V) i.1 i.2) _ :=
    (((EuclideanLE.rows_iff (t := fun i : ℕ × Subshell => keptSubshells lo_order i.1)).1
      error).const_mul √(lo_heaviest t)).mono le_rfl
      fun i hi _ => ⟨hi, abs_le_abs_of_nonneg (Real.sqrt_nonneg _) <|
        (gram.columnNorm_le bound).trans_eq (by simp only [columnNorm, pairing_identityBlocks, sq])⟩
  --> errors : EuclideanLE IsColumn (fun i => columnNorm lo_order G (X - V) i.1 i.2) (√↑(lo_heaviest t) * r)
  obtain ⟨Δ, slight, near⟩ := h
  --> Δ : Blocks;  slight : IsSlight Δ ε
  --> near : ∀ (m : ℕ), ∀ b ∈ keptSubshells lo_order m, ∀ c ∈ keptSubshells lo_order m, Near (S m b c) (pairing lo_order G V V m b c) (Δ m b c + Δ m c b + ↑k * lo_ulp)
  refine ⟨_, slight.add ((norms.add errors).isSlight errors), fun m b hb c hc =>
    ((near m b hb c hc).trans (gram.abs_pairing_sub_le pos)).mono rfl ?_⟩
  --> m : ℕ;  b : Subshell;  hb : b ∈ keptSubshells lo_order m;  c : Subshell
  --> hc : c ∈ keptSubshells lo_order m  ⊢ (long)
  have nonneg (b) : 0 ≤ columnNorm lo_order G (X - V) m b := Real.sqrt_nonneg _
  linear_combination mul_nonneg (nonneg b) (nonneg c)

theorem lo_triangle_add (a b : ℕ) : lo_triangle a b + lo_triangle b a = 2 := by grind [lo_triangle]

namespace Node

variable (N : Node)

/-! ### The tables -/

/-- One triangle of the matrices of the weight. Each row begins with the stretch that holds the
diagonal. -/
def gram : Slot → ℕ := fun (y, beyond) =>
  letI i := lo_position y.h y.u y.v
  letI k := lo_corner i + beyond
  if i ≤ k ∧ k < lo_below y.h (lo_reach N.c 0 N.j - y.h) then
    lo_multiple (lo_triangle i k) <|
      if y.v ≤ lo_l y.h k then element N.leg N.j y.h (y.u, y.v) (subshellAt y.h k)
      else element N.leg N.j y.h (subshellAt y.h k) (y.u, y.v)
  else lo_zero

/-- The product of the row `i` of the weight's triangle with a column of length `n`. The row begins
with the stretch that holds the diagonal, and `address` is that of the column's matching stretch. -/
def triangular (m i n address : ℕ) : ℕ :=
  quickDot (filled 14 N.gram) N.factor
    (lo_tolerance N.c 2 N.j) (n - lo_corner i) (lo_gram_row m i) address

/-- The table of the factors, after the weight's triangle has acted on them. The quadratic square
has no weight. -/
def weighted (i : ℕ) : ℕ :=
  letI q := N.owner (i / 16)
  letI k := i - 16 * N.start q
  if (slotAt 13 q).2 = 0 ∧ k < N.lengths q then
    N.triangular (slotAt 13 q).1.h k (N.lengths q) (lo_corner i)
  else N.factor i

/-- The product of the first `n` entries of two columns, one with the weight and one without. -/
def product (t n m : ℕ) (b c : Subshell) : ℕ :=
  quickDot N.weighted N.factor (lo_tolerance N.c t N.j) n (N.first t m b) (N.first t m c)

/-- The two-body terms of the cubic square (`t = 0`), and of the quadratic one. -/
def square (t m : ℕ) (b c : Subshell) : ℕ :=
  letI n := min (N.lengths (columnAt t m b)) (N.lengths (columnAt t m c))
  letI dot := N.product t n m
  if n = 0 then lo_zero
  else if t = 0 then lo_fraction lo_boost (N.scale 0 * N.scale 0) (lo_plus (dot b c) (dot c b))
  else lo_fraction 1 (N.scale 1 * N.scale 1) (dot b c)

/-- The error of each entry of a square, in units of the last place. -/
abbrev units (t : ℕ) : ℕ := lo_heaviest t * lo_long_units N.c t N.j / (N.scale t * N.scale t) + 2

/-- The slight error of a square. It adds the effect of the factor's own error to the error `ε` of
the multiplication. -/
abbrev squareError (t : ℕ) (ε : ℝ) : ℝ :=
  ε + lo_square_error t (ownSize (N.square t) * lo_ulp + lo_trace_error ε (N.units t)) (N.error t)

/-! ### Products of columns -/

section

variable (H : N.IsPacked) (hb : b ∈ keptSubshells lo_order m) (ht : t < 2)
include H hb ht

theorem weighted_eq (hk : k < lo_padded (N.length t m b)) :
    N.weighted (N.first t m b + k) =
      if t = 0 ∧ k < N.length t m b then
        N.triangular m k (N.length t m b) (N.first t m b + lo_corner k)
      else N.factor (N.first t m b + k) := by
  simp only [weighted, N.owner_eq H hb ht hk, N.decode_column H hb ht, Nat.add_sub_cancel_left]
  --> ⊢ (if t = 0 ∧ k < N.length t m b then N.triangular m k (N.length t m b) (lo_corner (N.first t m b + k)) else N.factor (N.first t m b + k)) = …
  congr 2
  --> ⊢ lo_corner (N.first t m b + k) = N.first t m b + lo_corner k
  unfold lo_corner first
  --> ⊢ (16 * N.start (columnAt t m b) + k) / 16 * 16 = 16 * N.start (columnAt t m b) + k / 16 * 16
  omega

variable (hc : c ∈ keptSubshells lo_order m)
include hc

/-- The test for an empty column only saves time. -/
theorem square_eq :
    letI dot := N.product t (min (N.length t m b) (N.length t m c)) m
    N.square t m b c =
      if t = 0 then lo_fraction lo_boost (N.scale 0 * N.scale 0) (lo_plus (dot b c) (dot c b))
      else lo_fraction 1 (N.scale 1 * N.scale 1) (dot b c) := by
  simp only [square, N.decode_column H hb ht, N.decode_column H hc ht]
  --> ⊢ (if min (N.length t m b) (N.length t m c) = 0 then lo_zero else …) = if t = 0 then lo_fraction lo_boost (N.scale 0 * N.scale 0) (lo_plus (N.product t (min (N.length t m b) (N.length t m c)) m b c) (N.product t (min (N.length t m b) (N.length t m c)) m c b)) else lo_fraction 1 (N.scale 1 * N.scale 1) (N.product t (min (N.length t m b) (N.length t m c)) m b c)
  refine ite_eq_right_iff.2 fun empty => ?_
  --> empty : min (N.length t m b) (N.length t m c) = 0  ⊢ lo_zero = …
  simp +decide [empty, product, quickDot, lo_long, lo_stretches, lo_fraction,
    show lo_sum 0 0 = lo_zero by decide, show lo_plus lo_zero lo_zero = lo_zero by decide]

/-- The error of a product, if each entry of the first column has the error `ε`. Both columns are
magnified, but the new rounding errors aren't. -/
theorem near_product {w : ℕ → ℝ} (pos : 0 ≤ ε)
    (near : ∀ k < N.length t m b,
      Near (N.weighted (N.first t m b + k)) (N.scale t * w k) (N.scale t * ε)) :
    letI n := min (N.length t m b) (N.length t m c)
    letI d := N.scale t * N.scale t
    Near (N.product t n m b c) (d * ∑ k ∈ range n, w k * N.value t m c k)
      (d * (ε * N.columnSum t m c) + lo_long_units N.c t N.j * lo_ulp) := by
  have ulp := lo_ulp_pos
  --> ulp : 0 < lo_ulp
  refine (near_quickDot (fun k hk => near k (by omega)) fun k hk out => ?_).mono ?_ ?_
  --> k : ℕ;  hk : k < lo_padded (min (N.length t m b) (N.length t m c))
  --> out : min (N.length t m b) (N.length t m c) ≤ k
  --> ⊢ N.weighted (N.first t m b + k) = lo_zero ∨ N.factor (N.first t m c + k) = lo_zero
  · have left := hk.trans_le (lo_padded_mono (min_le_left ..))
    --> left : k < lo_padded (N.length t m b)
    rw [N.weighted_eq H hb ht left, N.factor_eq H hb ht left,
      N.factor_eq H hc ht (hk.trans_le (lo_padded_mono (min_le_right ..)))]
    --> ⊢ (if t = 0 ∧ k < N.length t m b then N.triangular m k (N.length t m b) (N.first t m b + lo_corner k) else if k < N.length t m b then lo_multiple (N.scale t) (N.entry t m (subshellAt m k) b) else lo_zero) = lo_zero ∨ (if k < N.length t m c then lo_multiple (N.scale t) (N.entry t m (subshellAt m k) c) else lo_zero) = lo_zero
    exact (min_le_iff.1 out).imp (fun out => by simp [out.not_gt]) (ite_eq_right ·.not_gt)
  --> ⊢ ↑(N.scale t * N.scale t) * … = ∑ k ∈ range (min (N.length t m b) (N.length t m c)), ↑(N.scale t) * w k * lo_value (N.factor (N.first t m c + k))
  · refine (mul_sum ..).trans (sum_congr rfl fun k hk => ?_)
    --> k : ℕ;  hk : k ∈ range (min (N.length t m b) (N.length t m c))
    --> ⊢ ↑(N.scale t * N.scale t) * (w k * N.value t m c k) = …
    rw [N.value_factor H hc ht (by grind), Nat.cast_mul, mul_mul_mul_comm]
  --> ⊢ ↑(N.scale t) * ε * ∑ k ∈ …, |lo_value (N.factor (N.first t m c + k))| + ↑(lo_tolerance N.c t N.j + 2 * lo_padded (min (N.length t m b) (N.length t m c))) * lo_ulp ≤ … + ↑(lo_long_units N.c t N.j) * lo_ulp
  · grw [min_le_right, N.sum_abs_factor H hc ht, N.length_le_longest, lo_long_units, Nat.cast_mul,
      mul_mul_mul_comm]

end

/-- **The quadratic square in fixed point.** -/
theorem approximates_quadratic (H : N.IsPacked) (h : N.Samples 1 X)
    (small : ownSize (N.square 1) < 128 * lo_one) :
    Approximates (N.square 1) (pairing lo_order identityBlocks X X) (N.squareError 1 0)
      (N.units 1) := by
  refine .of_factor ⟨0, ⟨.zero, by simp [overColumns]⟩, fun m b hb c hc => ?_⟩ H.toIsLaidOut small
    hasGram_one (by simp) (by simp [lo_heaviest]) (N.euclideanLE_values H one_lt_two h)
  --> m : ℕ;  b : Subshell;  hb : b ∈ keptSubshells lo_order m;  c : Subshell
  --> hc : c ∈ keptSubshells lo_order m
  --> ⊢ Near (N.square 1 m b c) (pairing lo_order identityBlocks (N.values 1) (N.values 1) m b c) (0 m b c + 0 m c b + ↑(N.units 1) * lo_ulp)
  have dot := N.near_product H hb one_lt_two hc (w := N.value 1 m b) le_rfl fun k hk => by
    --> k : ℕ;  hk : k < N.length 1 m b
    --> ⊢ Near (N.weighted (N.first 1 m b + k)) (↑(N.scale 1) * N.value 1 m b k) (↑(N.scale 1) * 0)
    rw [N.weighted_eq H hb one_lt_two (hk.trans_le (le_padded _)), ite_eq_right (by simp), mul_zero]
    --> ⊢ Near (N.factor (N.first 1 m b + k)) (↑(N.scale 1) * N.value 1 m b k) 0
    exact .of_eq (N.value_factor H hb one_lt_two hk)
  --> dot : Near (N.product 1 (min (N.length 1 m b) (N.length 1 m c)) m b c) (↑(N.scale 1 * N.scale 1) * ∑ k ∈ range (min (N.length 1 m b) (N.length 1 m c)), N.value 1 m b k * N.value 1 m c k) (↑(N.scale 1 * N.scale 1) * (0 * N.columnSum 1 m c) + ↑(lo_long_units N.c 1 N.j) * lo_ulp)
  rw [N.square_eq H hb one_lt_two hc, ite_eq_right one_ne_zero, N.pairing_values H hb hc]
  --> ⊢ Near (lo_fraction 1 (N.scale 1 * N.scale 1) (N.product 1 (min (N.length 1 m b) (N.length 1 m c)) m b c)) (∑ k ∈ range (min (N.length 1 m b) (N.length 1 m c)), N.value 1 m b k * N.value 1 m c k) …
  exact (dot.fraction (by positivity) 1).mono (by simp) (by simp [lo_heaviest])

/-! ### The cubic square -/

/-- What `gram` stands for. -/
def upper (m i k : ℕ) : ℝ :=
  lo_triangle i k * (gramAt N.leg N.j m (subshellAt m i) (subshellAt m k) / (2 * lo_boost : ℕ))

/-- What `triangular` stands for. -/
def weightedValue (m : ℕ) (b : Subshell) (i : ℕ) : ℝ :=
  ∑ k ∈ range (N.length 0 m b), N.upper m i k * N.value 0 m b k

/-- The error of each entry in a column of `weighted`, without the magnification. -/
def weightedError (m : ℕ) (b : Subshell) : ℝ :=
  lo_ulp * (4000 * N.columnSum 0 m b + lo_long_units N.c 2 N.j / N.scale 0)

/-- The slight error of the cubic square that comes from rounding `weighted`. -/
def weighingError : ℝ :=
  letI sums (n : ℕ) := ∑ m ∈ range (lo_order + 1), ∑ k ∈ range (lo_below m (lo_top + 1)),
    N.columnSum 0 m (subshellAt m k) ^ n
  lo_weighing_error (lo_long_units N.c 2 N.j / N.scale 0) (sums 1) √(sums 2)

theorem upper_eq_zero (h : k < i) : N.upper m i k = 0 := by
  simp [upper, lo_triangle, h.ne', h.not_gt]

variable (H : N.IsPacked)
include H

theorem gramAt_eq (m i k : ℕ) :
    gramAt N.leg N.j m (subshellAt m i) (subshellAt m k) =
      lo_boost * (N.upper m i k + N.upper m k i) := by
  rw [upper, upper, gramAt_comm _ _ m (subshellAt m i), ← add_mul, ← Nat.cast_add, lo_triangle_add,
    ← mul_assoc, ← Nat.cast_mul, mul_comm lo_boost,
    mul_div_cancel₀ _ (Nat.cast_ne_zero.2 H.boost_pos.ne')]

section

variable (hb : b ∈ keptSubshells lo_order m)
include hb

/-- The weighted product of two columns is the sum of two halves, one for each triangle. -/
theorem pairing_gramAt (hc : c ∈ keptSubshells lo_order m) :
    pairing lo_order (gramAt N.leg N.j) (N.values 0) (N.values 0) m b c =
      lo_boost * (∑ i ∈ range (N.length 0 m c), N.weightedValue m b i * N.value 0 m c i +
        ∑ i ∈ range (N.length 0 m b), N.weightedValue m c i * N.value 0 m b i) := by
  simp only [pairing, mul_assoc (N.values ..), ← mul_sum, N.sum_values_mul H hb,
    N.sum_values_mul H hc, N.gramAt_eq H]
  --> ⊢ ∑ x ∈ range (N.length 0 m b), N.value 0 m b x * ∑ x_1 ∈ range (N.length 0 m c), N.value 0 m c x_1 * (↑lo_boost * (N.upper m x x_1 + N.upper m x_1 x)) = …
  rw [mul_add]
  --> ⊢ … = ↑lo_boost * … + ↑lo_boost * …
  simp only [weightedValue, mul_sum, sum_mul]
  --> ⊢ ∑ x ∈ range (N.length 0 m b), ∑ i ∈ range (N.length 0 m c), N.value 0 m b x * (N.value 0 m c i * (↑lo_boost * (N.upper m x i + N.upper m i x))) = ∑ x ∈ range (N.length 0 m c), ∑ i ∈ range (N.length 0 m b), ↑lo_boost * (N.upper m x i * N.value 0 m b i * N.value 0 m c x) + ∑ x ∈ range (N.length 0 m b), ∑ i ∈ range (N.length 0 m c), ↑lo_boost * (N.upper m x i * N.value 0 m c i * N.value 0 m b x)
  rw [sum_comm (s := range (N.length 0 m c)), ← sum_add_distrib]
  --> ⊢ … = ∑ x ∈ range (N.length 0 m b), (∑ x_1 ∈ range (N.length 0 m c), ↑lo_boost * (N.upper m x_1 x * N.value 0 m b x * N.value 0 m c x_1) + …)
  exact sum_congr rfl fun k _ => .trans (sum_congr rfl fun i _ => by ring) sum_add_distrib

variable (hl : N.leg < 2)
include hl

/-- The table has the part of the triangle that any column needs. -/
theorem withinUlps_gram (hi : i < N.length 0 m b) (hk : lo_corner i + k < N.length 0 m b) :
    WithinUlps (stored 14 N.gram (columnRow m (subshellAt m i), k)) (N.upper m i (lo_corner i + k))
      (2 * 2000) := by
  have := And.intro (And.intro (N.stair_le 0 b) (mem_keptSubshells.1 hb)) (N.length_le 0 m b)
  --> this : (lo_stair N.c 0 N.j (2 * b.1 + b.2) ≤ lo_top + 1 ∧ m ≤ b.2 ∧ b.1 + b.2 ≤ lo_order) ∧ N.length 0 m b ≤ lo_below m (lo_top + 1)
  obtain ⟨⟨row, back⟩, column, -⟩ := H.subshellAt_spec hi, H.subshellAt_spec hk
  --> row : subshellAt m i ∈ keptSubshells lo_order m;  back : lo_position m (lo_n m i) (lo_l m i) = i
  --> column : subshellAt m (lo_corner i + k) ∈ keptSubshells lo_order m
  have active : N.j < lo_active := by_contra fun out => by
    --> out : ¬N.j < lo_active  ⊢ False
    have none (l) : lo_kept 0 l = 0 := by grind [lo_kept, lo_radials]
    simp [length, lo_stair, lo_reach, out, lo_below, none] at hi
  rw [H.stored_eq (s := 14)
    ⟨rfl, rfl, mem_keptSubshells.1 row, lt_of_lt_of_le (by lia) (le_padded _)⟩]
  --> ⊢ WithinUlps (N.gram (columnRow m (subshellAt m i), k)) (N.upper m i (lo_corner i + k)) (2 * 2000)
  simp only [gram, back]
  --> ⊢ WithinUlps (if i ≤ lo_corner i + k ∧ lo_corner i + k < lo_below m (lo_reach N.c 0 N.j - m) then lo_multiple (lo_triangle i (lo_corner i + k)) (if lo_l m i ≤ lo_l m (lo_corner i + k) then element N.leg N.j m (lo_n m i, lo_l m i) (subshellAt m (lo_corner i + k)) else element N.leg N.j m (subshellAt m (lo_corner i + k)) (lo_n m i, lo_l m i)) else lo_zero) (N.upper m i (lo_corner i + k)) (2 * 2000)
  obtain lt | le := lt_or_ge (lo_corner i + k) i
  --> lt : lo_corner i + k < i
  · exact .of_eq (by simp [lt.not_ge, N.upper_eq_zero lt])
  --> le : i ≤ lo_corner i + k
  rw [ite_eq_left ⟨le, hk.trans_le (lo_below_mono (by unfold lo_stair; /-> ⊢ m ≤ m ∧ min (lo_reach N.c 0 N.j - (2 * b.1 + b.2)) (lo_cap N.c 0 (2 * b.1 + b.2)) ≤ lo_reach N.c 0 N.j - m -/ lia))⟩]
  --> ⊢ WithinUlps (lo_multiple (lo_triangle i (lo_corner i + k)) …) (N.upper m i (lo_corner i + k)) (2 * 2000)
  refine .multiple ?_ (Nat.le.intro (lo_triangle_add ..))
  --> ⊢ WithinUlps … (gramAt N.leg N.j m (subshellAt m i) (subshellAt m (lo_corner i + k)) / ↑(2 * lo_boost)) 2000
  split_ifs with order
  --> order : lo_l m i ≤ lo_l m (lo_corner i + k)
  --> ⊢ WithinUlps (element N.leg N.j m (lo_n m i, lo_l m i) (subshellAt m (lo_corner i + k))) … 2000
  · exact H.withinUlps_element hl active row column order
  --> order : ¬lo_l m i ≤ lo_l m (lo_corner i + k)
  --> ⊢ WithinUlps (element N.leg N.j m (subshellAt m (lo_corner i + k)) (lo_n m i, lo_l m i)) … 2000
  · exact gramAt_comm .. ▸ H.withinUlps_element hl active column row (le_of_not_ge order)

/-- The rounding error in the product of a column with one triangle of the weight. -/
theorem near_weighted (hi : i < N.length 0 m b) :
    Near (N.weighted (N.first 0 m b + i))
      (N.scale 0 * N.weightedValue m b i) (N.scale 0 * N.weightedError m b) := by
  have ulp := lo_ulp_pos
  --> ulp : 0 < lo_ulp
  have le : lo_corner i ≤ i := Nat.div_mul_le_self i 16
  rw [N.weighted_eq H hb two_pos (hi.trans_le (le_padded _)), ite_eq_left ⟨rfl, hi⟩]
  --> ⊢ Near (N.triangular m i (N.length 0 m b) (N.first 0 m b + lo_corner i)) … …
  refine (near_quickDot (fun k hk => N.withinUlps_gram H hb hl hi (by omega))
      fun k hk _ => .inr ?_).mono ?_ ?_ <;>
    simp only [add_assoc (N.first ..)]
  --> k : ℕ;  hk : k < lo_padded (N.length 0 m b - lo_corner i);  x✝ : N.length 0 m b - lo_corner i ≤ k
  --> ⊢ N.factor (N.first 0 m b + (lo_corner i + k)) = lo_zero
  · rw [N.factor_eq H hb two_pos (by unfold lo_padded lo_stretches lo_corner at *; /-> le : i / 16 * 16 ≤ i;  hk : k < 16 * ((N.length 0 m b - i / 16 * 16 + 15) / 16);  x✝ : N.length 0 m b - i / 16 * 16 ≤ k  ⊢ i / 16 * 16 + k < 16 * ((N.length 0 m b + 15) / 16) -/ omega),
      ite_eq_right (by lia)]
  --> ⊢ ↑(N.scale 0) * N.weightedValue m b i = ∑ x ∈ range (N.length 0 m b - lo_corner i), N.upper m i (lo_corner i + x) * lo_value (N.factor (N.first 0 m b + (lo_corner i + x)))
  · -- The terms before the corner are zero.
    rw [weightedValue, ← sum_range_add_sum_Ico _ (le.trans hi.le), sum_Ico_eq_sum_range,
      sum_eq_zero fun k _ => by rw [N.upper_eq_zero (by grind), zero_mul], zero_add, mul_sum]
    --> ⊢ ∑ i_1 ∈ …, ↑(N.scale 0) * (N.upper m i (lo_corner i + i_1) * N.value 0 m b (lo_corner i + i_1)) = ∑ x ∈ range (N.length 0 m b - lo_corner i), …
    exact sum_congr rfl fun k _ => by rw [N.value_factor H hb two_pos (by grind), mul_left_comm]
  --> ⊢ ↑(2 * 2000) * lo_ulp * ∑ x ∈ range (N.length 0 m b - lo_corner i), |lo_value (N.factor (N.first 0 m b + (lo_corner i + x)))| + ↑(lo_tolerance N.c 2 N.j + 2 * lo_padded (N.length 0 m b - lo_corner i)) * lo_ulp ≤ ↑(N.scale 0) * N.weightedError m b
  · grw [← sum_Ico_eq_sum_range fun k => |lo_value (N.factor (N.first 0 m b + k))|,
      ← (lo_corner i).zero_le, ← range_eq_Ico, N.sum_abs_factor H hb two_pos, Nat.sub_zero,
      N.length_le_longest, weightedError, lo_long_units]
    --> ⊢ ↑(2 * 2000) * lo_ulp * (↑(N.scale 0) * N.columnSum 0 m b) + ↑(lo_tolerance N.c 2 N.j + 2 * lo_padded lo_longest) * lo_ulp ≤ ↑(N.scale 0) * (lo_ulp * (4000 * N.columnSum 0 m b + ↑(lo_tolerance N.c 2 N.j + 2 * lo_padded lo_longest) / ↑(N.scale 0)))
    exact le_of_eq (by push_cast; /-> ⊢ 4000 * lo_ulp * ((↑(lo_scale N.c 0 N.j) + 1) * N.columnSum 0 m b) + (↑(lo_tolerance N.c 2 N.j) + 2 * ↑(lo_padded lo_longest)) * lo_ulp = (↑(lo_scale N.c 0 N.j) + 1) * (lo_ulp * (4000 * N.columnSum 0 m b + (↑(lo_tolerance N.c 2 N.j) + 2 * ↑(lo_padded lo_longest)) / (↑(lo_scale N.c 0 N.j) + 1))) -/ field)

/-- The error in the product of a weighted column with a plain one. This is one triangle's half of
an entry of the square. -/
theorem near_half (hc : c ∈ keptSubshells lo_order m) :
    letI d := N.scale 0 * N.scale 0
    Near (N.product 0 (min (N.length 0 m b) (N.length 0 m c)) m b c)
      (d * ∑ i ∈ range (N.length 0 m c), N.weightedValue m b i * N.value 0 m c i)
      (d * (N.weightedError m b * N.columnSum 0 m c) + lo_long_units N.c 0 N.j * lo_ulp) := by
  refine (N.near_product H hb two_pos hc ?_ fun _ => N.near_weighted H hb hl).mono
    (congrArg _ (sum_subset (by simp) fun i _ _ => ?_).symm) le_rfl
  --> ⊢ 0 ≤ N.weightedError m b
  · unfold weightedError columnSum
    --> ⊢ 0 ≤ lo_ulp * (4000 * (↑(N.columnSize (columnAt 0 m b)) * lo_ulp / ↑(N.scale 0)) + ↑(lo_long_units N.c 2 N.j) / ↑(N.scale 0))
    positivity [lo_ulp_pos]
  --> i : ℕ;  x✝¹ : i ∈ range (N.length 0 m c);  x✝ : i ∉ range (min (N.length 0 m b) (N.length 0 m c))
  --> ⊢ N.weightedValue m b i * N.value 0 m c i = 0
  · rw [weightedValue, sum_eq_zero fun k _ => by rw [N.upper_eq_zero (by grind), zero_mul],
      zero_mul]

end

/-- The errors from the weighted columns are slight. -/
theorem isSlight_weighing :
    IsSlight (fun m b c => lo_boost * (N.weightedError m b * N.columnSum 0 m c))
      N.weighingError := by
  have ulp := lo_ulp_pos
  --> ulp : 0 < lo_ulp
  have sums := (euclideanLE_columns_iff (u := fun i => N.columnSum 0 i.1 i.2)).2 le_rfl
  --> sums : EuclideanLE IsColumn (fun i => N.columnSum 0 i.1 i.2) √(overColumns fun x => N.columnSum 0 x.1 x.2 ^ 2)
  convert (((sums.isSlight sums).const_mul 4000).add
    ((H.isSlight sums).const_mul (lo_long_units N.c 2 N.j / N.scale 0))).const_mul
    (lo_boost * lo_ulp) using 1
  --> ⊢ … = fun x1 x2 x3 => ↑lo_boost * lo_ulp * (4000 * (N.columnSum 0 (x1, x2).1 (x1, x2).2 * N.columnSum 0 (x1, x3).1 (x1, x3).2) + ↑(lo_long_units N.c 2 N.j) / ↑(N.scale 0) * N.columnSum 0 (x1, x3).1 (x1, x3).2)
  · exact funext₃ fun _ _ _ => by rw [weightedError]; /-> x✝² : ℕ;  x✝¹ x✝ : Subshell  ⊢ ↑lo_boost * (lo_ulp * (4000 * N.columnSum 0 x✝² x✝¹ + …) * N.columnSum 0 x✝² x✝) = ↑lo_boost * lo_ulp * (4000 * (N.columnSum 0 (x✝², x✝¹).1 (x✝², x✝¹).2 * N.columnSum 0 (x✝², x✝).1 (x✝², x✝).2) + ↑(lo_long_units N.c 2 N.j) / ↑(N.scale 0) * N.columnSum 0 (x✝², x✝).1 (x✝², x✝).2) -/ ring
  --> ⊢ N.weighingError = ↑lo_boost * lo_ulp * (4000 * (√(overColumns fun x => N.columnSum 0 x.1 x.2 ^ 2) * √(overColumns fun x => N.columnSum 0 x.1 x.2 ^ 2)) + ↑(lo_long_units N.c 2 N.j) / ↑(N.scale 0) * max (overColumns fun i => N.columnSum 0 i.1 i.2) (√↑lo_longest * √(overColumns fun x => N.columnSum 0 x.1 x.2 ^ 2)))
  · simp only [weighingError, lo_weighing_error, H.overColumns_eq, pow_one]

/-- **The cubic square in fixed point.** -/
theorem approximates_cubic (hl : N.leg < 2) (h : N.Samples 0 X)
    (small : ownSize (N.square 0) < 128 * lo_one) :
    Approximates (N.square 0)
      (pairing lo_order (gramAt N.leg N.j) X X) (N.squareError 0 N.weighingError) (N.units 0) := by
  refine .of_factor ⟨_, N.isSlight_weighing H, fun m b hb c hc => ?_⟩ H.toIsLaidOut small
    (H.hasGram hl N.j) (fun _ => (H.weight_pos _).le) (fun _ => le_of_abs_le (H.abs_weight_le _))
    (N.euclideanLE_values H two_pos h)
  --> m : ℕ;  b : Subshell;  hb : b ∈ keptSubshells lo_order m;  c : Subshell
  --> hc : c ∈ keptSubshells lo_order m
  --> ⊢ Near (N.square 0 m b c) (pairing lo_order (gramAt N.leg N.j) (N.values 0) (N.values 0) m b c) (↑lo_boost * (N.weightedError m b * N.columnSum 0 m c) + ↑lo_boost * (N.weightedError m c * N.columnSum 0 m b) + ↑(N.units 0) * lo_ulp)
  have halves := (N.near_half H hb hl hc).add (N.near_half H hc hl hb)
  rw [min_comm (N.length 0 m c), add_add_add_comm, ← mul_add, ← mul_add, ← add_mul, ← Nat.cast_add,
    ← two_mul] at halves
  rw [N.square_eq H hb two_pos hc, ite_eq_left rfl]
  --> ⊢ Near (lo_fraction lo_boost (N.scale 0 * N.scale 0) (lo_plus (N.product 0 (min (N.length 0 m b) (N.length 0 m c)) m b c) (N.product 0 (min (N.length 0 m b) (N.length 0 m c)) m c b))) … …
  exact (halves.fraction (by positivity) lo_boost).mono (N.pairing_gramAt H hb hc)
    (add_le_add (mul_add ..).le (by rw [mul_left_comm, ← mul_assoc]; /-> ⊢ ↑(2 * lo_boost * lo_long_units N.c 0 N.j / (N.scale 0 * N.scale 0) + 2) * lo_ulp ≤ ↑(N.units 0) * lo_ulp -/ rfl))

end Node

end Jellium.Parquet

end

end Jellium.Lower.Parquet.Factors

section Jellium.Lower.Parquet.Toll

/-!
# What the tails cost

The checker bounds the radial functions on a sequence of shells, which carries the norms of each
tail over to the other channels. Then it evaluates the bound on the mean of their sum.

The numerics are in `Price.py`, and the result is `IsPriced.mean_tails_le`. Its *toll* is a
constant, and its *blur* is the coefficient of `∫ n (1 - n)`.
-/

open Finset MeasureTheory Numerics Real Jellium.Oscillator
open scoped Shortcuts

noncomputable section

namespace Jellium.Parquet

/-- The assertions about the price of the tails. -/
structure IsPriced : Prop extends IsSampled where
  /-- The weights of the norm are positive, and the shells start at the centre. -/
  shells : 0 < lo_sphere ∧ 0 < lo_burden 0 ∧ lo_shell_edge 0 = 0 ∧ 0 < lo_shell_edge lo_shells
  /-- The radial functions obey `BoundsRadials` on each shell. -/
  inner : ∀ i < lo_shells, ∀ l < lo_top + 1, lo_shell (2 * l) (lo_shell_edge i)
    (lo_shell_edge (i + 1) - lo_shell_edge i) (if l = 0 then lo_shell_share i else 0) ≤ 1
  /-- The radial functions obey `BoundsRadials` beyond the last shell. -/
  outer : 1 / (2 * π) + (200 * (lo_top + 1) : ℕ) * (2 ^ (2 * lo_top)) ^ 2 *
      exp (0.85 * lo_height ^ 2) * aliasing 0.29 lo_height lo_spacing ≤
    lo_spacing * lo_shell_edge lo_shells ^ 2 * lo_sphere
  /-- The sum of the tails gets a positive tilt. Those of the single tails are too small to spoil
  the midpoint rule. -/
  tilts : 0 < lo_tilts ∧ 0 ≤ lo_tilt 3 ∧
    ∀ c < 3, |lo_tilt c| * (∑ n ∈ range (lo_half + 1), |lo_sea n|) ^ 2 ≤ lo_mass
  /-- `lo_slice_norm` bounds the sum of the tails at each transfer of each channel. -/
  slices : 2 * lo_peak 0 + lo_total 1 claimMiddle + 3 * lo_total 2 claimMiddle ≤ lo_slice_norm ∧
    lo_peak 1 + lo_total 0 claimLast + (lo_total 1 claimLast + 3 * lo_total 2 claimLast) / 2 ≤
      lo_slice_norm ∧
    lo_peak 2 + (lo_total 0 claimLast + 2 * lo_total 0 claimMiddle) / 3 +
      (lo_total 1 claimLast + lo_total 2 claimLast) / 2 ≤ lo_slice_norm
  /-- The gap `lo_price` is positive, and `lo_blur` bounds the coefficient of `∫ n (1 - n)`. -/
  prices : 0 < lo_slice_norm ∧ 0 < lo_price ∧ max (lo_slope - lo_forward_norm) 0 ≤ lo_blur

/-- Our guess at the occupations, up to a factor. -/
abbrev sea : ℝ → ℝ := series lo_half lo_sea

theorem monotone_lo_burden : Monotone lo_burden := fun _ _ _ => sum_le_sum_of_subset (by simpa)

theorem hasIntegral_sea {ν F : ℝ} (G : Gas ν F) :
    HasIntegral (fun k => G.n k * sea (‖√2 • k‖ ^ 2)) (∫ k, G.n k * sea (‖√2 • k‖ ^ 2)) :=
  G.occupy ((decays_series ..).dilate √2).isMultiplier

namespace IsPriced

variable (H : IsPriced)
include H

theorem blur_nonneg : 0 ≤ lo_blur := le_of_max_le_right H.prices.2.2

theorem le_on_shell {a b r : ℝ} (low : a ≤ r) (high : r < b) (n l : ℕ) (share : ℝ) :
    |radial n l r - share * radial n l 0| ≤ lo_on_shell n l a (b - a) share := by
  obtain ⟨τ, τ', hY⟩ := H.taus 0 two_pos
  --> τ : 0 < lo_tau 0;  τ' : lo_tau 0 < 1;  hY : 0 < lo_tau_height 0
  have strip := inStrip_radial (c := 1) (Y' := lo_tau_height 0) ⟨τ, τ'⟩ hY n l (by simp)
  --> strip : InStrip (lo_tau_height 0) (fun x => orbitalBound (lo_tau 0) (2 * n + l) (lo_tau_height 0)) fun t => radial n l (1 * t)
  simp only [one_mul, lo_on_shell, lo_radial_eq, lo_orbital_bound, lo_envelope_eq] at strip ⊢
  --> strip : InStrip (lo_tau_height 0) … fun t => radial n l t
  --> ⊢ … ≤ lo_spread (radial n l a) (radial n l (a + (b - a) / 2)) (radial n l (a + (b - a))) (b - a) (lo_tau_height 0) (orbitalBound (lo_tau 0) (2 * n + l) (lo_tau_height 0)) + |radial n l (a + (b - a) / 2) - share * radial n l 0|
  exact (abs_sub_le ..).trans (add_le_add_left (strip.abs_sub_le ⟨low, by linarith⟩) _)

/-- The checker bounds the radial functions everywhere. -/
theorem boundsRadials {l : ℕ} (hl : l ≤ 2 * lo_top) :
    Even l → BoundsRadials (2 * lo_top) (lo_sphere * lo_burden ·) l := by
  rintro ⟨l, rfl⟩ r hr α
  --> hl : l + l ≤ 2 * lo_top;  r : ℝ;  hr : r ≥ 0;  α : ℕ → ℝ
  --> ⊢ (∑ n ∈ radialIndices (2 * lo_top) (l + l), α n * radial n (l + l) r) ^ 2 ≤ ∑ n ∈ radialIndices (2 * lo_top) (l + l), … (2 * n + (l + l)) * α n ^ 2 + 2 * (∑ n ∈ radialIndices (2 * lo_top) (l + l), α n * radial n (l + l) 0) ^ 2
  obtain ⟨pos, least, first, last⟩ := H.shells
  --> pos : 0 < lo_sphere;  least : 0 < lo_burden 0;  first : lo_shell_edge 0 = 0
  --> last : 0 < lo_shell_edge lo_shells
  have le (e : ℕ) : lo_sphere ≤ lo_sphere * lo_burden e :=
    le_mul_of_one_le_right pos.le (mod_cast least.trans_le (monotone_lo_burden e.zero_le))
  obtain ⟨-, -, height, spacing : 0 < lo_spacing, -⟩ := H.nodes
  --> height : 0 < sampling.height;  spacing : 0 < lo_spacing
  rw [← two_mul]
  --> ⊢ (∑ n ∈ radialIndices (2 * lo_top) (2 * l), α n * radial n (2 * l) r) ^ 2 ≤ ∑ n ∈ radialIndices (2 * lo_top) (2 * l), … (2 * n + 2 * l) * α n ^ 2 + 2 * (∑ n ∈ radialIndices (2 * lo_top) (2 * l), α n * radial n (2 * l) 0) ^ 2
  obtain ⟨low, far | ⟨lt, high⟩⟩ := cellAt_spec (first.trans_le hr) lo_shells
  -- Beyond the last shell, the norm alone bounds the sum.
  --> low : lo_shell_edge (cellAt lo_shell_edge lo_shells r) ≤ r
  --> far : cellAt lo_shell_edge lo_shells r = lo_shells
  · have := sq_mul_radials_le (Y := lo_height) height spacing lo_top (2 * l) α r
    --> this : lo_spacing * r ^ 2 * (∑ n ∈ radialIndices (2 * lo_top) (2 * l), α n * radial n (2 * l) r) ^ 2 ≤ (1 / (2 * π) + ↑(200 * (lo_top + 1)) * (2 ^ (2 * lo_top)) ^ 2 * rexp (0.85 * lo_height ^ 2) * aliasing 0.29 lo_height lo_spacing) * ∑ n ∈ radialIndices (2 * lo_top) (2 * l), α n ^ 2
    grw [H.outer, ← pow_le_pow_left₀ last.le (far ▸ low) 2, mul_assoc _ lo_sphere] at this
    --> this : lo_spacing * lo_shell_edge lo_shells ^ 2 * … ≤ lo_spacing * lo_shell_edge lo_shells ^ 2 * (lo_sphere * …)
    grw [le_of_mul_le_mul_left this (by positivity), mul_sum]
    --> ⊢ ∑ i ∈ radialIndices (2 * lo_top) (2 * l), lo_sphere * α i ^ 2 ≤ …
    exact le_add_of_le_of_nonneg (by gcongr; exact le _) (by positivity)
  -- Within a shell, we use the inequality of Cauchy and Schwarz.
  --> low : lo_shell_edge (cellAt lo_shell_edge lo_shells r) ≤ r
  --> lt : cellAt lo_shell_edge lo_shells r < lo_shells
  --> high : r < lo_shell_edge (cellAt lo_shell_edge lo_shells r + 1)
  refine sq_sum_mul_le (fun _ => pos.trans_le (le _))
    ((add_le_add_left (sum_le_sum fun n _ => ?_) _).trans (H.inner _ lt l (by omega))) α
  --> n : ℕ;  x✝ : n ∈ range (lo_products (2 * l))  ⊢ (long)
  exact div_le_div_of_nonneg_right (sq_le_sq.2 ((H.le_on_shell low high ..).trans (le_abs_self _)))
    (by positivity)

/-- The tilted tail of charge at zero transfer has a norm that follows from two claims, by expanding
the square. -/
theorem l2NormLE_zero {f : Triple → ℝ} (hf : Decays f)
    (h : HasSlice f 1 sea (lo_tilt 1) 0 (lo_claim 1 · 0)) :
    L2NormLE (fun k => f (0, k) + lo_tilt 3 * twins sea k) lo_zero_norm := by
  have own : L2NormLE (fun k => f (0, k)) (lo_claim 1 claimNorm 0) :=
    ⟨hf.slice 0, by simpa [blend] using h.own⟩
  have twin := l2NormLE_twins lo_half lo_sea
  --> twin : L2NormLE (twins (series lo_half lo_sea)) (∑ n ∈ range (lo_half + 1), lo_sea n ^ 2)
  have pos := H.tilts.2.1
  --> pos : 0 ≤ lo_tilt 3
  refine ⟨own.1.add (twin.1.const_mul _), sqrt_le_sqrt ?_⟩
  --> ⊢ ∫ (x : Space × Space), … x ^ 2 ≤ lo_claim 1 0 0 ^ 2 + 2 * lo_tilt 3 * lo_claim 1 4 0 + lo_tilt 3 ^ 2 * (∑ n ∈ range (lo_half + 1), lo_sea n ^ 2) ^ 2
  grw [← own.sq_le, ← twin.sq_le, ← show _ ≤ lo_claim 1 claimOverlap 0 from h.overlap]
  --> ⊢ … ≤ ((∫ (x : Space × Space), f (0, x) ^ 2) + 2 * lo_tilt 3 * ∫ (k : Space × Space), f (0, k) * twins sea k) + lo_tilt 3 ^ 2 * ∫ (x : Space × Space), twins (series lo_half lo_sea) x ^ 2
  exact (((own.1.sq.hasIntegral.add ((own.1.mul twin.1).hasIntegral.const_mul _)).add
    (twin.1.sq.hasIntegral.const_mul _)).congr (fun _ => by ring) rfl).eq.le

/-- **The price of the tails.** Their mean is at most a constant plus two one-body terms. -/
theorem mean_tails_le (G : Gas lo_species lo_ball) {S : ℕ → Triple → ℝ}
    (scalar : ∀ c, IsScalar (S c))
    (h : ∀ c < 3, IsTail (lo_factor c * S c ·)
      (if c = 0 then 3 else 1) sea (lo_factor c * lo_tilt c) (lo_peak c) (lo_total c))
    (zero : HasSlice (S 1) 1 sea (lo_tilt 1) 0 (lo_claim 1 · 0)) :
    mean G (parquet lo_species 1 S) ≤ lo_forward_norm * lo_ball + lo_toll -
      (∫ k, G.n k * sea (‖√2 • k‖ ^ 2)) + lo_blur * ∫ k, G.variance k := by
  obtain ⟨slice, price, blur⟩ := H.prices
  --> slice : 0 < lo_slice_norm;  price : 0 < lo_price;  blur : max (lo_slope - lo_forward_norm) 0 ≤ lo_blur
  have sizes := hasSizes_parquet h (fun c => (scalar c).const_mul _) H.slices
  --> sizes : HasSizes (parquet 2 1 fun c x => lo_factor c * S c x) lo_slice_norm (lo_total 0 0 + √(lo_total 1 0 ^ 2 + 3 * lo_total 2 0 ^ 2))
  have : 0 ≤ ∫ k, G.variance k := integral_nonneg G.variance_nonneg
  grw [← le_of_max_le_left blur, mean_parquet_two G scalar, show tailFactor _ = lo_factor from rfl,
    lo_toll, lo_slope, lo_total_norm, lo_forward_norm]
  exact sizes.mean_le G slice price H.tilts.1 (hasIntegral_sea G) <|
    l2NormLE_forward h (t := lo_tilt 3) G.spins_mem <|
    (H.l2NormLE_zero (scalar 1).decays zero).congr
      (by obtain eq | eq := G.spins <;> simp [lo_factor, eq]) le_rfl

end IsPriced

end Jellium.Parquet

end

end Jellium.Lower.Parquet.Toll

section Jellium.Lower.Parquet.Diagonals

/-!
# The norms of a symmetric operator

The matrices of a tail are symmetric, so we compute one triangle of each. From those we get its
norms, and the multipoles of its two diagonals at the points of a quadrature.

The *diagonals* are the operator's values at equal and at opposite arguments. There the transfer of
one of the other two channels is zero. The main results are `IsClose.l2Norm_le` and
`HasWeight.l2NormLE_blended`.
-/

open Finset MeasureTheory Numerics Real Jellium.Oscillator
open scoped Shortcuts

noncomputable section

namespace Jellium.Parquet

variable {X U : Blocks} {r ε : ℝ} {ρ : ℕ → ℕ → ℝ} {w : ℕ → ℕ → ℕ}

/-! ### Symmetric matrices -/

/-- How often an entry of one triangle counts. -/
abbrev copies (a b : Subshell) : ℕ := lo_multiplicity a.1 a.2 b.1 b.2

theorem copies_le (a b : Subshell) : copies a b ≤ 2 := Nat.le.intro (lo_triangle_add ..)

theorem degeneracy_le (m : ℕ) : degeneracy m ≤ 2 := by grind [degeneracy]

theorem IsLaidOut.copies_eq_zero (H : IsLaidOut) {a b : Subshell} (h : b.1 ≤ lo_order ∧ b.2 < a.2) :
    copies a b = 0 := by
  have := H.top_le
  --> this : lo_top = 2 * lo_order ∧ 3 ≤ lo_order ∧ lo_order ≤ 49
  grind [lo_multiplicity, lo_triangle]

theorem copies_swap (a b : Subshell) : (copies b a : ℝ) = 2 - copies a b :=
  eq_sub_of_add_eq (mod_cast lo_triangle_add ..)

/-- The sum of a matrix depends only on its symmetric part. -/
theorem sum_sum_le {s : Finset Subshell} {F G : Subshell → Subshell → ℝ}
    (h : ∀ a b, F a b + F b a ≤ G a b + G b a) :
    ∑ a ∈ s, ∑ b ∈ s, F a b ≤ ∑ a ∈ s, ∑ b ∈ s, G a b := by
  have := sum_le_sum (s := s) fun a _ => sum_le_sum (s := s) fun b _ => h a b
  --> this : ∑ i ∈ s, ∑ i_1 ∈ s, (F i i_1 + F i_1 i) ≤ ∑ i ∈ s, ∑ i_1 ∈ s, (G i i_1 + G i_1 i)
  simp only [sum_add_distrib] at this
  --> this : ∑ x ∈ s, ∑ x_1 ∈ s, F x x_1 + ∑ x ∈ s, ∑ x_1 ∈ s, F x_1 x ≤ ∑ x ∈ s, ∑ x_1 ∈ s, G x x_1 + ∑ x ∈ s, ∑ x_1 ∈ s, G x_1 x
  linarith [s.sum_comm (t := s) (f := F), s.sum_comm (t := s) (f := G)]

theorem sum_sum_eq {s : Finset Subshell} {F G : Subshell → Subshell → ℝ}
    (h : ∀ a b, F a b + F b a = G a b + G b a) :
    ∑ a ∈ s, ∑ b ∈ s, F a b = ∑ a ∈ s, ∑ b ∈ s, G a b :=
  (sum_sum_le (h · · |>.le)).antisymm (sum_sum_le (h · · |>.ge))

/-- One triangle, with each entry multiplied by its copies. As an operator, it has the same diagonal
as the whole. -/
def folded (X : Blocks) : Blocks := fun m a b => copies a b * X m a b

/-- The symmetric matrices that have the same triangle as `X`. -/
def unfolded (X : Blocks) : Blocks := fun m a b => (folded X m a b + folded X m b a) / 2

/-- Symmetric matrices that conserve the parity. -/
structure IsSymmetric (X : Blocks) : Prop where
  symm m a b : X m b a = X m a b
  parity m a b : (a.2 + b.2) % 2 ≠ 0 → X m a b = 0

/-- The entries in one triangle. -/
abbrev IsUpper (i : Entry) : Prop := IsEntry i ∧ copies i.2 i.1.2 ≠ 0

/-- How often an entry counts in the norm. -/
abbrev multiplicity (i : Entry) : ℕ := degeneracy i.1.1 * copies i.2 i.1.2

/-- A bound on the norm of the operator that one triangle stands for. -/
abbrev TriangleLE (x : Entry → ℝ) : ℝ → Prop := EuclideanLE IsEntry fun i => √(multiplicity i) * x i

theorem _root_.Jellium.EuclideanLE.upper {x : Entry → ℝ} (h : TriangleLE x r) :
    EuclideanLE IsUpper x r := h.mono le_rfl fun i ⟨entry, counted⟩ _ =>
  ⟨entry, by
    --> ⊢ |x i| ≤ |√↑(multiplicity i) * x i|
    have : 1 ≤ multiplicity i := Nat.mul_pos (by grind only [degeneracy]) counted.bot_lt
    grw [abs_mul, ← le_abs_self √_, ← this]
    --> ⊢ |x i| ≤ √↑1 * |x i|
    simp⟩

/-- The norm of a symmetric kernel is that of one triangle, counted with its copies. -/
theorem l2Norm_unfolded_le (h : TriangleLE (flat X) r) :
    l2Norm (operator lo_order (unfolded X)) ≤ r := by
  refine (sqrt_le_sqrt ?_).trans (euclideanLE_entries_iff.1 h)
  --> ⊢ ∫ (x : Space × Space), operator lo_order (unfolded X) x ^ 2 ≤ overColumns fun i => ∑ a ∈ keptSubshells lo_order i.1, (√↑(multiplicity (i, a)) * flat X (i, a)) ^ 2
  simp only [integral_operator_sq, blockTrace, pairing_identityBlocks, mul_pow,
    sq_sqrt (Nat.cast_nonneg _)]
  --> ⊢ ∑ x ∈ range (lo_order + 1), ↑(degeneracy x) * ∑ x_1 ∈ keptSubshells lo_order x, ∑ a ∈ keptSubshells lo_order x, unfolded X x a x_1 * unfolded X x a x_1 ≤ overColumns fun i => ∑ x ∈ keptSubshells lo_order i.1, ↑(multiplicity (i, x)) * flat X (i, x) ^ 2
  refine sum_le_sum fun m _ => ?_
  --> m : ℕ;  x✝ : m ∈ range (lo_order + 1)
  --> ⊢ ↑(degeneracy m) * ∑ x ∈ keptSubshells lo_order m, ∑ a ∈ keptSubshells lo_order m, unfolded X m a x * unfolded X m a x ≤ ∑ b ∈ keptSubshells lo_order m, (fun i => …) (m, b)
  simp only [Nat.cast_mul, mul_assoc, ← mul_sum, flat, unfolded, folded]
  --> ⊢ ↑(degeneracy m) * ∑ x ∈ keptSubshells lo_order m, ∑ a ∈ keptSubshells lo_order m, (↑(copies a x) * X m a x + ↑(copies x a) * X m x a) / 2 * ((↑(copies a x) * X m a x + ↑(copies x a) * X m x a) / 2) ≤ ↑(degeneracy m) * ∑ i ∈ keptSubshells lo_order m, ∑ i_1 ∈ keptSubshells lo_order m, ↑(copies i_1 i) * X m i_1 i ^ 2
  refine mul_le_mul_of_nonneg_left (sum_sum_le fun a b => ?_) (Nat.cast_nonneg _)
  --> a b : Subshell
  --> ⊢ (↑(copies b a) * X m b a + ↑(copies a b) * X m a b) / 2 * ((↑(copies b a) * X m b a + ↑(copies a b) * X m a b) / 2) + (↑(copies a b) * X m a b + ↑(copies b a) * X m b a) / 2 * ((↑(copies a b) * X m a b + ↑(copies b a) * X m b a) / 2) ≤ ↑(copies b a) * X m b a ^ 2 + ↑(copies a b) * X m a b ^ 2
  have spread : 0 ≤ copies a b * copies b a * (X m a b - X m b a) ^ 2 := by positivity
  rw [copies_swap a b] at spread ⊢
  --> spread : 0 ≤ ↑(copies a b) * (2 - ↑(copies a b)) * (X m a b - X m b a) ^ 2
  --> ⊢ ((2 - ↑(copies a b)) * X m b a + ↑(copies a b) * X m a b) / 2 * (((2 - ↑(copies a b)) * X m b a + ↑(copies a b) * X m a b) / 2) + (↑(copies a b) * X m a b + (2 - ↑(copies a b)) * X m b a) / 2 * ((↑(copies a b) * X m a b + (2 - ↑(copies a b)) * X m b a) / 2) ≤ (2 - ↑(copies a b)) * X m b a ^ 2 + ↑(copies a b) * X m a b ^ 2
  linarith

/-- Symmetric matrices lose only the factor for the two signs of the helicity. -/
theorem _root_.Jellium.EuclideanLE.triangleLE (h : EuclideanLE IsEntry (flat X) r)
    (symm : ∀ m a b, X m b a = X m a b) : TriangleLE (flat X) (√2 * r) := by
  refine euclideanLE_entries_iff.2 ((euclideanLE_entries_iff.1 (h.const_mul √2)).trans' <|
    sqrt_le_sqrt <| sum_le_sum fun m _ => sum_sum_le fun a b => ?_)
  --> m : ℕ;  x✝ : m ∈ range (lo_order + 1);  a b : Subshell
  --> ⊢ (√↑(multiplicity ((m, a), b)) * flat X ((m, a), b)) ^ 2 + (√↑(multiplicity ((m, b), a)) * flat X ((m, b), a)) ^ 2 ≤ (√2 * flat X ((m, a), b)) ^ 2 + (√2 * flat X ((m, b), a)) ^ 2
  simp (disch := positivity) only [mul_pow, sq_sqrt, flat, symm m a b, multiplicity]
  --> ⊢ ↑(degeneracy m * copies b a) * X m a b ^ 2 + ↑(degeneracy m * copies a b) * X m a b ^ 2 ≤ 2 * X m a b ^ 2 + 2 * X m a b ^ 2
  grw [degeneracy_le]
  --> ⊢ ↑(2 * copies b a) * X m a b ^ 2 + ↑(2 * copies a b) * X m a b ^ 2 ≤ 2 * X m a b ^ 2 + 2 * X m a b ^ 2
  push_cast [copies_swap a b]
  --> ⊢ 2 * (2 - ↑(copies a b)) * X m a b ^ 2 + 2 * ↑(copies a b) * X m a b ^ 2 ≤ 2 * X m a b ^ 2 + 2 * X m a b ^ 2
  linarith

protected theorem IsSymmetric.reweighted (h : IsSymmetric X) (ρ : ℕ → ℕ → ℝ) :
    IsSymmetric (reweighted ρ X) := by
  refine ⟨fun m a b => ?_, fun m a b odd => mul_eq_zero_of_right _ (h.parity m a b odd)⟩
  --> m : ℕ;  a b : Subshell  ⊢ reweighted ρ X m b a = reweighted ρ X m a b
  rw [reweighted, h.symm, add_comm, reweighted]
  --> ⊢ ρ (a.2 % 2) (2 * a.1 + a.2 + (2 * b.1 + b.2)) * X m a b = ρ (b.2 % 2) (2 * a.1 + a.2 + (2 * b.1 + b.2)) * X m a b
  by_cases even : a.2 % 2 = b.2 % 2
  --> even : a.2 % 2 = b.2 % 2
  exacts [by rw [even], by simp [h.parity m a b (by omega)]]

/-- One triangle of the symmetric matrices `X` is close to `U`. -/
structure IsClose (X U : Blocks) (ε : ℝ) : Prop extends IsSymmetric X where
  near : TriangleLE (flat (X - U)) ε

namespace IsClose

variable (h : IsClose X U ε)
include h

protected theorem reweighted (le : ∀ p ≤ 1, ∀ e ≤ 2 * lo_top, |ρ p e| ≤ r) :
    IsClose (reweighted ρ X) (reweighted ρ U) (r * ε) := by
  have pos := (abs_nonneg _).trans (le 1 le_rfl _ le_rfl)
  --> pos : 0 ≤ r
  refine ⟨h.1.reweighted ρ, (h.near.const_mul r).mono le_rfl fun i hi _ => ⟨hi, ?_⟩⟩
  --> i : Entry;  hi : IsEntry i;  x✝ : √↑(multiplicity i) * flat (reweighted ρ X - reweighted ρ U) i ≠ 0
  --> ⊢ |√↑(multiplicity i) * flat (reweighted ρ X - reweighted ρ U) i| ≤ |r * (√↑(multiplicity i) * flat (X - U) i)|
  simp only [flat, Pi.sub_apply, reweighted, ← mul_sub, abs_mul]
  --> ⊢ |√↑(multiplicity i)| * (|ρ (i.1.2.2 % 2) (2 * i.2.1 + i.2.2 + (2 * i.1.2.1 + i.1.2.2))| * |X i.1.1 i.2 i.1.2 - U i.1.1 i.2 i.1.2|) ≤ |r| * (|√↑(multiplicity i)| * |X i.1.1 i.2 i.1.2 - U i.1.1 i.2 i.1.2|)
  grw [le _ (by omega) _ (by grind), ← le_abs_self r, mul_left_comm]

/-- The norm of an operator, from an approximation to one triangle. -/
theorem l2Norm_le (norm : TriangleLE (flat U) r) : l2Norm (operator lo_order X) ≤ r + ε := by
  rw [show X = unfolded X from funext₃ fun m a b => by
    --> m : ℕ;  a b : Subshell  ⊢ X m a b = unfolded X m a b
    simp only [unfolded, folded, copies_swap a b, h.symm m a b]; /-> ⊢ X m a b = (↑(copies a b) * X m a b + (2 - ↑(copies a b)) * X m a b) / 2 -/ ring]
  --> ⊢ l2Norm (operator lo_order (unfolded X)) ≤ r + ε
  exact l2Norm_unfolded_le (by simpa [TriangleLE, flat, ← mul_add] using norm.add h.near)

/-- The norm of an operator's diagonal plus any function `g`, from an approximation to one
triangle. -/
theorem l2Norm_diagonal_le {g : Space → ℝ}
    (norm : L2NormLE (fun x => diagonalOf lo_order (folded U) x + g x) r) :
    l2Norm (fun x => diagonalOf lo_order X x + g x) ≤ r + lo_centre * ε := by
  have error := l2Norm_diagonalOf_le lo_order (unfolded (X - U))
  --> error : l2Norm (diagonalOf lo_order (unfolded (X - U))) ≤ √(∑ n ∈ range (2 * lo_order + 1), radial n 0 0 ^ 2) * l2Norm (operator lo_order (unfolded (X - U)))
  grw [l2Norm_unfolded_le h.near, ← lo_radial_eq] at error
  --> error : l2Norm (diagonalOf lo_order (unfolded (X - U))) ≤ √(∑ n ∈ range (2 * lo_order + 1), lo_radial n 0 0 ^ 2) * ε
  refine ((norm.add ⟨(isWave_operator _ _ 0).decays, error⟩).congr (fun x => ?_) le_rfl).2
  --> x : Space
  --> ⊢ diagonalOf lo_order X x + g x = diagonalOf lo_order (folded U) x + g x + operator lo_order (unfolded (X - U)) (mix (√2)⁻¹ (√2)⁻¹ (x, 0))
  simp only [add_right_comm _ (g x), add_left_inj, diagonalOf, operator_add, mix, smul_zero,
    add_zero, sub_zero]
  --> ⊢ operator lo_order X ((√2)⁻¹ • x, (√2)⁻¹ • x) = operator lo_order (fun m b c => folded U m b c + unfolded (X - U) m b c) ((√2)⁻¹ • x, (√2)⁻¹ • x)
  refine sum_congr rfl fun m _ => sum_sum_eq fun a b => ?_
  --> m : ℤ;  x✝ : m ∈ helicities lo_order;  a b : Subshell  ⊢ (long)
  simp only [unfolded, folded, Pi.sub_apply, copies_swap a b, h.symm _ a b]
  ring

/-- The mean of an operator in a combination of `s` orbitals, from an approximation to one
triangle. -/
theorem sum_mul_le {K : ℕ} (le : K ≤ lo_order) (α : ℕ → ℝ) :
    ∑ a ∈ range (K + 1), ∑ b ∈ range (K + 1), α a * α b * X 0 (a, 0) (b, 0) ≤
      ∑ a ∈ range (K + 1), ∑ b ∈ range (K + 1),
        copies (a, 0) (b, 0) * (α a * α b * U 0 (a, 0) (b, 0) + |α a * α b| * ε) := by
  let F (a b : Subshell) := α a.1 * α b.1 * X 0 a b
  have eq := @sum_sum_eq (range (K + 1) ×ˢ {0}) (fun a b => copies a b * F a b) F fun a b => by
    --> a b : Subshell  ⊢ ↑(copies a b) * F a b + ↑(copies b a) * F b a = F a b + F b a
    simp only [F, copies_swap a b, h.symm 0 a b]
    --> ⊢ ↑(copies a b) * (α a.1 * α b.1 * X 0 a b) + (2 - ↑(copies a b)) * (α b.1 * α a.1 * X 0 a b) = α a.1 * α b.1 * X 0 a b + α b.1 * α a.1 * X 0 a b
    ring
  --> eq : ∑ a ∈ range (K + 1) ×ˢ {0}, ∑ b ∈ range (K + 1) ×ˢ {0}, ↑(copies a b) * F a b = ∑ a ∈ range (K + 1) ×ˢ {0}, ∑ b ∈ range (K + 1) ×ˢ {0}, F a b
  simp only [sum_product, sum_singleton, F] at eq
  --> eq : ∑ x ∈ range (K + 1), ∑ x_1 ∈ range (K + 1), ↑(copies (x, 0) (x_1, 0)) * (α x * α x_1 * X 0 (x, 0) (x_1, 0)) = ∑ x ∈ range (K + 1), ∑ x_1 ∈ range (K + 1), α x * α x_1 * X 0 (x, 0) (x_1, 0)
  refine eq.ge.trans (sum_le_sum fun a _ => sum_le_sum fun b _ => ?_)
  --> a : ℕ;  x✝¹ : a ∈ range (K + 1);  b : ℕ;  x✝ : b ∈ range (K + 1)
  --> ⊢ ↑(copies (a, 0) (b, 0)) * (α a * α b * X 0 (a, 0) (b, 0)) ≤ …
  obtain zero | counted := eq_or_ne (copies (a, 0) (b, 0)) 0
  --> zero : copies (a, 0) (b, 0) = 0
  · simp [zero]
  --> counted : copies (a, 0) (b, 0) ≠ 0
  grw [← h.near.upper.abs_le (i := ((0, b, 0), a, 0)) ⟨by grind, counted⟩, ← abs_mul, ← le_abs_self]
  --> ⊢ … ≤ ↑(copies (a, 0) (b, 0)) * (α a * α b * U 0 (a, 0) (b, 0) + α a * α b * flat (X - U) ((0, b, 0), a, 0))
  simp [flat, ← mul_add]

end IsClose

/-! ### A triangle in fixed point -/

/-- The slot of an entry of a tail. -/
abbrev tailSlot (m : ℕ) (a b : Subshell) : Slot := (⟨m, a.2, b.2, 0, a.1⟩, b.1)

/-- The entries that we compute. -/
abbrev IsCounted (i : Entry) : Prop := IsUpper i ∧ (i.2.2 + i.1.2.2) % 2 = 0

theorem IsLaidOut.embeds_tailSlot (H : IsLaidOut) : Embeds 17 IsCounted (flat tailSlot) where
  holds i h := ⟨rfl, by have := mt H.copies_eq_zero h.1.2; /-> this : ¬(i.1.2.1 ≤ lo_order ∧ i.1.2.2 < i.2.2)  ⊢ (long) -/ grind⟩
  inj i j _ _ same := by ext <;> grind only

/-- The sum of the two degrees in a slot. -/
abbrev degrees (x : Slot) : ℕ := 2 * x.1.r + x.1.u + (2 * x.2 + x.1.v)

variable (limit : ℕ) (T : Slot → ℕ) (sign spins : ℕ)

/-- The matrices that a table holds. -/
def triangle : Blocks := fun m a b =>
  if (a.2 + b.2) % 2 = 0 then lo_value (T (tailSlot m a b)) else 0

/-- How much a slot counts, with the weights `w` for the parity and the degree. -/
abbrev slotWeight (w : ℕ → ℕ → ℕ) (x : Slot) : ℕ :=
  degeneracy x.1.h * copies (x.1.r, x.1.u) (x.2, x.1.v) * w (x.1.v % 2) (degrees x)

/-- The computed norm of the matrices. -/
def triangleNorm (w : ℕ → ℕ → ℕ) : ℝ :=
  lo_root 0x4000000 <|
    ∑ i ∈ range (lo_size 17), slotWeight w (slotAt 17 i) * lo_square 0x4000000 (T (slotAt 17 i))

/-- The checker bounds the weighted Frobenius norm of a table. -/
theorem IsLaidOut.euclideanLE_triangle (H : IsLaidOut) (le : ∀ p e, ρ p e ^ 2 ≤ w p e) :
    TriangleLE (flat (reweighted ρ (triangle T))) (triangleNorm T w) := by
  have all := H.euclideanLE H.embeds_tailSlot (fun x => √(slotWeight w x) * lo_value (T x))
    (euclideanLE_weighted 0x4000000 ..)
  --> all : EuclideanLE IsCounted (fun i => √↑(slotWeight w (flat tailSlot i)) * lo_value (T (flat tailSlot i))) (lo_root 67108864 (∑ i ∈ range (lo_size 17), slotWeight w (slotAt 17 i) * lo_square 67108864 (T (slotAt 17 i))))
  refine all.mono le_rfl fun i hi ne => ?_
  --> i : Entry;  hi : IsEntry i;  ne : √↑(multiplicity i) * flat (reweighted ρ (triangle T)) i ≠ 0
  --> ⊢ IsCounted i ∧ |√↑(multiplicity i) * flat (reweighted ρ (triangle T)) i| ≤ |√↑(slotWeight w (flat tailSlot i)) * lo_value (T (flat tailSlot i))|
  have even := (ite_ne_right_iff.1 (right_ne_zero_of_mul (right_ne_zero_of_mul ne))).1
  --> even : (i.2.2 + i.1.2.2) % 2 = 0
  refine ⟨⟨⟨hi, fun zero => ne (by simp [zero])⟩, even⟩, sq_le_sq.1 ?_⟩
  --> ⊢ (√↑(multiplicity i) * flat (reweighted ρ (triangle T)) i) ^ 2 ≤ (√↑(slotWeight w (flat tailSlot i)) * lo_value (T (flat tailSlot i))) ^ 2
  simp only [flat, reweighted, triangle, ite_eq_left even, mul_pow, sq_sqrt (Nat.cast_nonneg _)]
  --> ⊢ ↑(multiplicity i) * (ρ (i.1.2.2 % 2) (2 * i.2.1 + i.2.2 + (2 * i.1.2.1 + i.1.2.2)) ^ 2 * lo_value (T (tailSlot i.1.1 i.2 i.1.2)) ^ 2) ≤ ↑(slotWeight w (tailSlot i.1.1 i.2 i.1.2)) * lo_value (T (tailSlot i.1.1 i.2 i.1.2)) ^ 2
  grw [le, ← mul_assoc, ← Nat.cast_mul]

/-- A table of small norm has no invalid entry. Its errors are bounded by symmetric matrices `U` and
by a constant, before they are magnified. -/
theorem IsLaidOut.isClose (H : IsLaidOut) {zoom k : ℕ} (symmetric : IsSymmetric X)
    (h : ∀ i, IsCounted i → Near (T (flat tailSlot i)) (flat X i) (zoom * (flat U i + k * lo_ulp)))
    (errors : TriangleLE (flat U) ε) (pos : ∀ p e, 1 ≤ w p e) (small : triangleNorm T w < 100) :
    IsClose X (triangle T) (zoom * (ε + 2 * lo_rounding 17 k)) := by
  have rounding := (H.euclideanLE_rounding H.embeds_tailSlot k).mul
    (y := fun i => √(multiplicity i)) zero_le_two fun i => by
      --> i : Entry  ⊢ √↑(multiplicity i) ^ 2 ≤ 2 ^ 2
      grw [sq_sqrt (Nat.cast_nonneg _), multiplicity, degeneracy_le, copies_le]
      --> ⊢ ↑(2 * 2) ≤ 2 ^ 2
      norm_num
  --> rounding : EuclideanLE IsCounted (fun i => √↑(multiplicity i) * (↑k * lo_ulp)) (2 * lo_rounding 17 k)
  refine ⟨symmetric, (((errors.mono le_rfl fun _ (hi : IsCounted _) _ => ⟨hi.1.1, le_rfl⟩).add
    rounding).const_mul zoom).mono le_rfl fun i hi ne => ?_⟩
  --> i : Entry;  hi : IsEntry i;  ne : √↑(multiplicity i) * flat (X - triangle T) i ≠ 0
  --> ⊢ IsCounted i ∧ |√↑(multiplicity i) * flat (X - triangle T) i| ≤ |↑zoom * (√↑(multiplicity i) * flat U i + √↑(multiplicity i) * (↑k * lo_ulp))|
  have counted : IsCounted i := ⟨⟨hi, fun zero => ne (by simp [zero])⟩,
    by_contra fun odd => ne (by simp [flat, triangle, odd, symmetric.parity _ _ _ odd])⟩
  have size := (H.euclideanLE_triangle (ρ := 1) T (w := w) (by simpa)).upper.abs_le counted.1
  --> size : |flat (reweighted 1 (triangle T)) i| ≤ triangleNorm T w
  simp only [flat, Pi.sub_apply, reweighted, triangle, ite_eq_left counted.2, Pi.one_apply,
    one_mul] at size ⊢
  --> size : |lo_value (T (tailSlot i.1.1 i.2 i.1.2))| ≤ triangleNorm T w
  --> ⊢ IsCounted i ∧ |√↑(multiplicity i) * (X i.1.1 i.2 i.1.2 - lo_value (T (tailSlot i.1.1 i.2 i.1.2)))| ≤ |↑zoom * (√↑(multiplicity i) * U i.1.1 i.2 i.1.2 + √↑(multiplicity i) * (↑k * lo_ulp))|
  refine ⟨counted, le_trans ?_ (le_abs_self _)⟩
  --> ⊢ |√↑(multiplicity i) * (X i.1.1 i.2 i.1.2 - lo_value (T (tailSlot i.1.1 i.2 i.1.2)))| ≤ ↑zoom * (√↑(multiplicity i) * U i.1.1 i.2 i.1.2 + √↑(multiplicity i) * (↑k * lo_ulp))
  grw [abs_mul, abs_of_nonneg (sqrt_nonneg _), abs_sub_comm,
    h i counted (valid_of_abs_lt (size.trans_lt small)), mul_left_comm, mul_add]

/-! ### The diagonals in fixed point -/

/-- To save time, we leave out the entries of high degree. -/
def truncated (x : Slot) : ℕ := if degrees x < limit then T x else lo_zero

/-- The norm of the entries that `truncated` leaves out. -/
abbrev leftOut : ℝ := triangleNorm T fun _ e => if e < limit then 0 else 1

theorem IsLaidOut.isClose_truncated (H : IsLaidOut) (h : IsClose X (triangle T) ε) :
    IsClose X (triangle (truncated limit T)) (ε + leftOut limit T) := by
  refine ⟨h.1, (h.near.add (H.euclideanLE_triangle (ρ := fun _ e => if e < limit then 0 else 1) T
    (by simp))).mono le_rfl fun i hi _ => ⟨hi, ?_⟩⟩
  --> i : Entry;  hi : IsEntry i;  x✝ : √↑(multiplicity i) * flat (X - triangle (truncated limit T)) i ≠ 0
  --> ⊢ |√↑(multiplicity i) * flat (X - triangle (truncated limit T)) i| ≤ |√↑(multiplicity i) * flat (X - triangle T) i + √↑(multiplicity i) * flat (reweighted (fun x e => if e < limit then 0 else 1) (triangle T)) i|
  simp only [flat, Pi.sub_apply, reweighted, triangle, truncated, degrees, ← mul_add]
  split_ifs <;> simp

/-- The triangle, with a factor for its odd part. A sign leads to the other diagonal. -/
abbrev blended : Blocks := folded (reweighted (fun p _ => ((-1) ^ sign * spins) ^ p) (triangle T))

/-- On a diagonal, each entry goes with a product of two radial functions. This is the share of one
helicity and two angular momenta in the term `n` of such products. -/
def radialShare (m l₁ l₂ n : ℕ) : ℝ :=
  ∑ n₂ ∈ range (lo_order + 1 - l₂), ∑ n₁ ∈ range (lo_order + 1 - l₁),
    6 * narrowCoeff (n₁, l₁) (n₂, l₂) n *
      (slotWeight (fun p _ => spins ^ p) (tailSlot m (n₁, l₁) (n₂, l₂)) *
        triangle T m (n₁, l₁) (n₂, l₂))

/-- The table of `radialShare` in fixed point. -/
def narrowed : Slot → ℕ := fun (y, n) =>
  fixedSum (if (y.u + y.v) % 2 = 0 ∧ 2 * n + y.u + y.v < limit ∧ n + y.u + y.v ≤ lo_top then
    lo_kept (limit - y.u) y.v else 0) fun n₂ =>
      fixedSum (lo_kept (limit - (2 * n₂ + y.v)) y.u - (n - n₂)) fun k =>
        lo_times (fixedProduct (k + (n - n₂), y.u) (n₂, y.v) n) <|
          stored 17 (fun x => lo_multiple (slotWeight (fun p _ => spins ^ p) x) (T x))
            (tailSlot y.h (k + (n - n₂), y.u) (n₂, y.v))

/-- Gaunt's coefficients turn the helicities into the multipole `l`. -/
def multipoleShare (l n l₁ l₂ : ℕ) : ℝ :=
  (-1) ^ (sign * (l₂ % 2)) *
    ∑ m ∈ range (min l₁ l₂ + 1), gaunt l l₁ l₂ 0 m m * radialShare T spins m l₁ l₂ n

/-- `multipoleShare` in fixed point. -/
def byMultipole (l n l₁ l₂ : ℕ) : ℕ :=
  lo_signed (sign * (l₂ % 2)) <|
    fixedSum (if (l₁ + l₂) % 2 = 0 ∧ l₂ ≤ l + l₁ ∧ l₂ ≤ lo_order then l₁ + 1 else 0) fun m =>
      lo_times (lo_fixed_matrix (lo_row 10 6 l₁ l₂ 0 ((l + l₁ - l₂) / 2) + m))
        (stored 15 (narrowed limit T spins) (⟨m, l₁, l₂, 0, 0⟩, n))

/-- We add up the shares of the angular momenta that have the same sum, since they have the same
radial functions. -/
def gathered : Slot → ℕ := fun (y, k) =>
  fixedSum (y.h / 2 + 1) fun l₁ => byMultipole limit T sign spins (2 * k) y.r l₁ (y.h - l₁)

/-- The multipole `l` of the diagonal of `blended` at the point `p`, times the root of that point's
volume. -/
def atPoint (l p : ℕ) : ℕ := fixedSum (lo_order + 1) fun half =>
  fixedSum (if l % 2 = 0 ∧ l ≤ 2 * half then lo_top + 1 - 2 * half else 0) fun n =>
    lo_times (stored 16 (gathered limit T sign spins) (⟨2 * half, 0, 0, 0, n⟩, l / 2))
      (lo_fixed_radial half p n)

/-- The computed norm of the diagonal of `blended`, plus a multiple of the twins at the node `j`. -/
def diagonalNorm (tilt : ℝ) (j : ℕ) : ℝ :=
  √(∑ l ∈ range (lo_top + 1), ∑ p ∈ range (lo_top + 1),
    (lo_value (atPoint limit T sign spins l p) + lo_point_root p * (tilt * lo_twins j l p)) ^ 2)

theorem WithinUlps.signed {X n : ℕ} (h : WithinUlps X r n) (k : ℕ) :
    WithinUlps (lo_signed k X) ((-1) ^ k * r) n := by
  simp only [lo_signed, neg_one_pow_eq_ite, Nat.even_iff]
  --> ⊢ WithinUlps (if k % 2 = 0 then X else lo_minus X) ((if k % 2 = 0 then 1 else -1) * r) n
  split_ifs
  --> h✝ : k % 2 = 0  ⊢ WithinUlps X (1 * r) n
  exacts [h.mono (one_mul r), .mono h.neg (neg_one_mul r)]

/-- A multipole of a diagonal is a sum of radial functions. -/
theorem mul_multipole_blended (c r : ℝ) (l : ℕ) :
    c * multipole (diagonalOf lo_order (blended T sign spins)) l 0 r =
      ∑ l₁ ∈ range (lo_top + 1), ∑ l₂ ∈ range (lo_top + 1), ∑ n ∈ range (lo_top + 1 - (l₁ + l₂)),
        multipoleShare T sign spins l n l₁ l₂ * (c / 6 * radial n (l₁ + l₂) r) := by
  have split (F : Subshell → ℝ) := sum_finset_product_right (f := F) (keptSubshells lo_order 0)
    (range (lo_top + 1)) (fun l => range (lo_order + 1 - l)) (by grind)
  --> split : ∀ (F : Subshell → ℝ), ∑ p ∈ keptSubshells lo_order 0, F p = ∑ c ∈ range (lo_top + 1), ∑ a ∈ range (lo_order + 1 - c), F (a, c)
  rw [multipole_diagonalOf (by simp), ite_eq_left rfl]
  --> ⊢ c * ∑ b ∈ keptSubshells lo_order 0, ∑ c ∈ keptSubshells lo_order 0, (∑ m ∈ range (min b.2 c.2 + 1), ↑(degeneracy m) * (gaunt l b.2 c.2 0 ↑m ↑m * blended T sign spins m b c)) * (radial b.1 b.2 (r / √2) * radial c.1 c.2 (r / √2)) = …
  simp only [split, mul_sum]
  --> ⊢ ∑ x ∈ range (lo_top + 1), ∑ x_1 ∈ range (lo_order + 1 - x), ∑ x_2 ∈ range (lo_top + 1), ∑ i ∈ range (lo_order + 1 - x_2), c * ((∑ x_3 ∈ range (min x x_2 + 1), ↑(degeneracy x_3) * (gaunt l x x_2 0 ↑x_3 ↑x_3 * blended T sign spins x_3 (x_1, x) (i, x_2))) * (radial x_1 x (r / √2) * radial i x_2 (r / √2))) = …
  refine sum_congr rfl fun l₁ _ => sum_comm.trans (sum_congr rfl fun l₂ _ => sum_comm.trans ?_)
  --> l₁ : ℕ;  x✝¹ : l₁ ∈ range (lo_top + 1);  l₂ : ℕ;  x✝ : l₂ ∈ range (lo_top + 1)
  --> ⊢ ∑ y ∈ range (lo_order + 1 - l₂), ∑ x ∈ range (lo_order + 1 - l₁), c * ((∑ x_1 ∈ range (min l₁ l₂ + 1), ↑(degeneracy x_1) * (gaunt l l₁ l₂ 0 ↑x_1 ↑x_1 * blended T sign spins x_1 (x, l₁) (y, l₂))) * (radial x l₁ (r / √2) * radial y l₂ (r / √2))) = …
  conv_rhs => simp only [multipoleShare, radialShare, mul_sum, sum_mul]
  --> ⊢ … = ∑ x ∈ range (lo_top + 1 - (l₁ + l₂)), ∑ x_1 ∈ range (min l₁ l₂ + 1), ∑ x_2 ∈ range (lo_order + 1 - l₂), ∑ i ∈ range (lo_order + 1 - l₁), (-1) ^ (sign * (l₂ % 2)) * (gaunt l l₁ l₂ 0 ↑x_1 ↑x_1 * (6 * narrowCoeff (i, l₁) (x_2, l₂) x * (↑(slotWeight (fun p x => spins ^ p) (tailSlot x_1 (i, l₁) (x_2, l₂))) * triangle T x_1 (i, l₁) (x_2, l₂)))) * (c / 6 * radial x (l₁ + l₂) r)
  refine .trans
    (sum_congr rfl fun n₂ _ => .trans (sum_congr rfl fun n₁ _ => ?_) sum_comm_cycle.symm)
    sum_comm_cycle.symm
  --> n₂ : ℕ;  x✝¹ : n₂ ∈ range (lo_order + 1 - l₂);  n₁ : ℕ;  x✝ : n₁ ∈ range (lo_order + 1 - l₁)
  --> ⊢ (long)
  rw [radial_mul_radial (b := (n₁, l₁)) (c := (n₂, l₂)) (N := lo_top + 1 - (l₁ + l₂)) (by grind),
    mul_sum]
  simp only [folded, reweighted, mul_sum, sum_mul, slotWeight, Nat.cast_mul, Nat.cast_pow]
  congr! 2
  --> a✝¹ : x✝¹ ∈ range (lo_top + 1 - (l₁ + l₂));  a✝ : x✝ ∈ range (min l₁ l₂ + 1)  ⊢ (long)
  ring

/-- A sum over one triangle of equal parities, by its antidiagonals. -/
theorem sum_sum_eq_sum_halves {K : ℕ} (F : ℕ → ℕ → ℝ)
    (zero : ∀ a b, K < b ∨ b < a ∨ (a + b) % 2 = 1 → F a b = 0) :
    ∑ a ∈ range (2 * K + 1), ∑ b ∈ range (2 * K + 1), F a b =
      ∑ half ∈ range (K + 1), ∑ a ∈ range (half + 1), F a (2 * half - a) := by
  rw [← sum_product', sum_sigma']
  --> ⊢ ∑ x ∈ range (2 * K + 1) ×ˢ range (2 * K + 1), F x.1 x.2 = ∑ x ∈ (range (K + 1)).sigma fun half => range (half + 1), F x.snd (2 * x.fst - x.snd)
  symm
  --> ⊢ … = ∑ x ∈ range (2 * K + 1) ×ˢ range (2 * K + 1), F x.1 x.2
  refine sum_of_injOn (fun i => (i.2, 2 * i.1 - i.2)) ?_ ?_
      (fun ⟨a, b⟩ _ out => zero _ _ <| by_contra fun _ => out ⟨⟨(a + b) / 2, a⟩, ?_⟩)
      fun _ _ => rfl <;>
    simp [Set.InjOn, Set.MapsTo, Sigma.ext_iff] <;> lia

namespace HasWeight

variable (H : HasWeight) {l m n l₁ l₂ : ℕ}
include H

theorem multipoleShare_eq_zero
    (out : (lo_order < l₂ ∨ l₂ < l₁ ∨ (l₁ + l₂) % 2 = 1) ∨ ¬IsTriad l l₁ l₂) :
    multipoleShare T sign spins l n l₁ l₂ = 0 := by
  refine mul_eq_zero_of_right _ (sum_eq_zero fun m _ =>
    mul_eq_zero.2
      (out.symm.imp (gaunt_eq_zero_of_not_isTriad · m) fun out => sum_eq_zero fun n₂ hn => ?_))
  --> m : ℕ;  x✝ : m ∈ range (min l₁ l₂ + 1);  out : lo_order < l₂ ∨ l₂ < l₁ ∨ (l₁ + l₂) % 2 = 1;  n₂ : ℕ
  --> hn : n₂ ∈ range (lo_order + 1 - l₂)
  --> ⊢ ∑ n₁ ∈ range (lo_order + 1 - l₁), 6 * narrowCoeff (n₁, l₁) (n₂, l₂) n * (↑(slotWeight (fun p x => spins ^ p) (tailSlot m (n₁, l₁) (n₂, l₂))) * triangle T m (n₁, l₁) (n₂, l₂)) = 0
  obtain h | h := out.resolve_left (by grind)
  --> h : l₂ < l₁
  · simp [fun n₁ => H.copies_eq_zero (a := (n₁, l₁)) (b := (n₂, l₂)) ⟨by grind, h⟩]
  --> h : (l₁ + l₂) % 2 = 1
  · simp [triangle, h]

/-- The rounding error of the two radial sums, which skip the terms that are zero. -/
theorem withinUlps_narrowed (h : m ≤ l₁ ∧ l₁ ≤ l₂ ∧ l₂ ≤ lo_order) (even : (l₁ + l₂) % 2 = 0)
    (hn : n + l₁ + l₂ ≤ lo_top) :
    WithinUlps (stored 15 (narrowed limit T spins) (⟨m, l₁, l₂, 0, 0⟩, n))
      (radialShare (truncated limit T) spins m l₁ l₂ n) ((50 - l₁) * ((50 - l₁) * 3)) := by
  have top := H.top_le
  --> top : lo_top = 2 * lo_order ∧ 3 ≤ lo_order ∧ lo_order ≤ 49
  have zero {n₁ n₂} {w : ℝ} (out : n₁ + n₂ < n ∨ limit ≤ 2 * n₁ + l₁ + (2 * n₂ + l₂)) :
      6 * narrowCoeff (n₁, l₁) (n₂, l₂) n *
        (w * triangle (truncated limit T) m (n₁, l₁) (n₂, l₂)) = 0 := by
    obtain h | h := out
    --> h : n₁ + n₂ < n
    exacts [by simp [narrowCoeff_eq_zero, h], by simp [triangle, truncated, h.not_gt]]
  rw [H.stored_eq (s := 15) ⟨rfl, rfl, h, lt_of_lt_of_le (by lia) (le_padded _)⟩]
  --> ⊢ WithinUlps (narrowed limit T spins …) … ((50 - l₁) * ((50 - l₁) * 3))
  simp only [narrowed, lo_kept, lo_radials]
  refine .sum_from 0 _
    (fun n₂ _ => .sum_from (n - n₂) _ (fun k _ => ?_) (fun _ _ _ => zero (by omega)) (by omega))
    (fun _ _ _ => sum_eq_zero fun _ _ => zero (by lia)) (by lia)
  --> n₂ : ℕ
  --> x✝¹ : n₂ < if (l₁ + l₂) % 2 = 0 ∧ 2 * n + l₁ + l₂ < limit ∧ n + l₁ + l₂ ≤ lo_top then min (lo_order + 1 - l₂) ((limit - l₁ + 1 - l₂) / 2) else 0
  --> k : ℕ;  x✝ : k < min (lo_order + 1 - l₁) ((limit - (2 * n₂ + l₂) + 1 - l₁) / 2) - (n - n₂)
  --> ⊢ WithinUlps (lo_times (fixedProduct (k + (n - n₂), l₁) (n₂, l₂) n) (stored 17 (fun x => lo_multiple (slotWeight (fun p x => spins ^ p) x) (T x)) (tailSlot m (k + (n - n₂), l₁) (n₂, l₂)))) (6 * narrowCoeff (k + (n - n₂), l₁) (n₂ + 0, l₂) n * (↑(slotWeight (fun p x => spins ^ p) (tailSlot m (k + (n - n₂), l₁) (n₂ + 0, l₂))) * triangle (truncated limit T) m (k + (n - n₂), l₁) (n₂ + 0, l₂))) 3
  have : n₂ + l₂ ≤ lo_order := by lia
  rw [H.stored_eq (by simp [Holds]; omega), triangle, ite_eq_left even, truncated,
    ite_eq_left (by lia)]
  --> ⊢ WithinUlps (lo_times … (lo_multiple (slotWeight (fun p x => spins ^ p) …) (T (tailSlot m (k + (n - n₂), l₁) (n₂, l₂))))) (… * (… * lo_value (T (tailSlot m (k + (n - n₂), l₁) (n₂ + 0, l₂))))) 3
  exact (H.withinUlps_fixedProduct (by lia) (by lia)).times (n' := 0)
    ((WithinUlps.of_eq (n := 0) rfl).multiple le_rfl)

/-- The rounding error after the sum over the helicities. The more of them there are, the shorter
were the radial sums. -/
theorem withinUlps_byMultipole (h : l₁ ≤ l₂ ∧ l ≤ l₁ + l₂ ∧ l % 2 = 0 ∧ n + l₁ + l₂ ≤ lo_top) :
    WithinUlps (byMultipole limit T sign spins l n l₁ l₂)
      (multipoleShare (truncated limit T) sign spins l n l₁ l₂) 180000 := by
  have top := H.top_le
  --> top : lo_top = 2 * lo_order ∧ 3 ≤ lo_order ∧ lo_order ≤ 49
  have count : ∀ l < 50, (l + 1) * (1 + 3 * ((50 - l) * ((50 - l) * 3)) + 1) ≤ 180000 := by decide
  refine .signed
    (.mono (.sum_from 0 _ (fun m _ => ?_) (fun m _ _ => ?_) (by lia)) rfl (count l₁ (by omega))) _
  --> m : ℕ;  x✝ : m < if (l₁ + l₂) % 2 = 0 ∧ l₂ ≤ l + l₁ ∧ l₂ ≤ lo_order then l₁ + 1 else 0
  --> ⊢ WithinUlps (lo_times (lo_fixed_matrix (lo_row 10 6 l₁ l₂ 0 ((l + l₁ - l₂) / 2) + m)) (stored 15 (narrowed limit T spins) ({ h := m, u := l₁, v := l₂, j := 0, r := 0 }, n))) (gaunt l l₁ l₂ 0 ↑(m + 0) ↑(m + 0) * radialShare (truncated limit T) spins (m + 0) l₁ l₂ n) (1 + 3 * ((50 - l₁) * ((50 - l₁) * 3)) + 1)
  · have used : m ≤ l₁ ∧ (l₁ + l₂) % 2 = 0 ∧ l₂ ≤ l + l₁ ∧ l₂ ≤ lo_order := by grind only
    rw [(H.fixed_gaunt (by omega)).2, show thirdDegree l₁ l₂ _ = l by unfold thirdDegree; /-> ⊢ max l₁ l₂ - min l₁ l₂ + 2 * ((l + l₁ - l₂) / 2) = l -/ omega]
    --> ⊢ WithinUlps (lo_times (lo_round (gaunt l l₁ l₂ 0 ↑m ↑m)) …) … …
    exact (WithinUlps.round _).times
      (H.withinUlps_narrowed limit T spins (by omega) used.2.1 h.2.2.2)
  --> m : ℕ;  x✝¹ : m < min l₁ l₂ + 1
  --> x✝ : m < 0 ∨ (if (l₁ + l₂) % 2 = 0 ∧ l₂ ≤ l + l₁ ∧ l₂ ≤ lo_order then l₁ + 1 else 0) + 0 ≤ m
  --> ⊢ gaunt l l₁ l₂ 0 ↑m ↑m * radialShare (truncated limit T) spins m l₁ l₂ n = 0
  · obtain out | out : lo_order + 1 - l₂ = 0 ∨ ¬IsTriad l l₁ l₂ := by lia
    exacts [by simp [radialShare, out], by simp [gaunt_eq_zero_of_not_isTriad out]]

/-- The rounding error in a multipole of a diagonal. Our bound is crude, but the tail has been
magnified. -/
theorem withinUlps_atPoint (l p : ℕ) :
    WithinUlps (atPoint limit T sign spins l p)
      (lo_point_root p *
        multipole (diagonalOf lo_order (blended (truncated limit T) sign spins)) l 0 (lo_point p))
      (50 * (99 * (50 * 180000 + 3 * 1 + 1))) := by
  have top := H.top_le
  --> top : lo_top = 2 * lo_order ∧ 3 ≤ lo_order ∧ lo_order ≤ 49
  have zero {n l₁ l₂} := @H.multipoleShare_eq_zero (truncated limit T) sign spins l n l₁ l₂
  --> zero : ∀ {n l₁ l₂ : ℕ}, (lo_order < l₂ ∨ l₂ < l₁ ∨ (l₁ + l₂) % 2 = 1) ∨ ¬IsTriad l l₁ l₂ → multipoleShare (truncated limit T) sign spins l n l₁ l₂ = 0
  rw [mul_multipole_blended, lo_top_eq,
    sum_sum_eq_sum_halves _ fun _ _ out => sum_eq_zero fun _ _ => by rw [zero (.inl out), zero_mul]]
  --> ⊢ WithinUlps (atPoint limit T sign spins l p) (∑ half ∈ range (lo_order + 1), ∑ a ∈ range (half + 1), ∑ x ∈ range (2 * lo_order + 1 - (a + (2 * half - a))), multipoleShare (truncated limit T) sign spins l x a (2 * half - a) * (lo_point_root p / 6 * radial x (a + (2 * half - a)) (lo_point p))) …
  refine .sum 50 fun half _ => ?_
  --> half : ℕ;  x✝ : half < lo_order + 1
  --> ⊢ WithinUlps (fixedSum (if l % 2 = 0 ∧ l ≤ 2 * half then lo_top + 1 - 2 * half else 0) fun n => lo_times (stored 16 (gathered limit T sign spins) ({ h := 2 * half, u := 0, v := 0, j := 0, r := n }, l / 2)) (lo_fixed_radial half p n)) (∑ a ∈ range (half + 1), …) (99 * (50 * 180000 + 3 * 1 + 1))
  have total (l₁) (_ : l₁ ∈ range (half + 1)) : l₁ + (2 * half - l₁) = 2 * half := by grind
  simp +contextual only [total]
  --> ⊢ WithinUlps … (∑ x ∈ range (half + 1), ∑ x_1 ∈ range (2 * lo_order + 1 - 2 * half), multipoleShare (truncated limit T) sign spins l x_1 x (2 * half - x) * (lo_point_root p / 6 * radial x_1 (2 * half) (lo_point p))) (99 * (50 * 180000 + 3 * 1 + 1))
  rw [sum_comm]
  --> ⊢ WithinUlps … (∑ y ∈ range (2 * lo_order + 1 - 2 * half), ∑ x ∈ range (half + 1), multipoleShare (truncated limit T) sign spins l y x (2 * half - x) * (lo_point_root p / 6 * radial y (2 * half) (lo_point p))) (99 * (50 * 180000 + 3 * 1 + 1))
  simp only [← sum_mul, ← lo_radial_eq]
  --> ⊢ WithinUlps … (∑ x ∈ range (2 * lo_order + 1 - 2 * half), (∑ i ∈ range (half + 1), multipoleShare (truncated limit T) sign spins l x i (2 * half - i)) * (lo_point_root p / 6 * lo_radial x (2 * half) (lo_point p))) (99 * (50 * 180000 + 3 * 1 + 1))
  refine .sum_from 0 _ (fun n _ => .times ?_ (.round _))
    (fun n _ _ => mul_eq_zero_of_left (sum_eq_zero fun l₁ _ => zero (.inr (by grind))) _)
    (by grind only)
  --> n : ℕ;  x✝ : n < if l % 2 = 0 ∧ l ≤ 2 * half then lo_top + 1 - 2 * half else 0
  --> ⊢ WithinUlps … (∑ i ∈ range (half + 1), multipoleShare (truncated limit T) sign spins l (n + 0) i (2 * half - i)) (50 * 180000)
  have used : 2 * (l / 2) = l ∧ l ≤ 2 * half ∧ n + 2 * half ≤ lo_top := by grind only
  rw [H.stored_eq (by simp [Holds]; omega), gathered, used.1, half.mul_div_cancel_left two_pos]
  --> ⊢ WithinUlps (fixedSum (half + 1) fun l₁ => byMultipole limit T sign spins l ….r l₁ ({ h := 2 * half, u := 0, v := 0, j := 0, r := n }.h - l₁)) … (50 * 180000)
  exact .sum 50 fun l₁ _ => H.withinUlps_byMultipole limit T sign spins (by lia)

end HasWeight

/-- The quadrature bounds the norm of a diagonal. -/
theorem HasWeight.l2NormLE_diagonalOf (H : HasWeight) (X : Blocks) (tilt : ℝ) (j : ℕ) :
    L2NormLE (fun x => diagonalOf lo_order X x + tilt * twins sea (lo_node j • polarAxis, x))
      √(1.001 ^ 2 * ∑ l ∈ range (lo_top + 1), ∑ p ∈ range (lo_top + 1), lo_point_root p ^ 2 *
        (multipole (diagonalOf lo_order X) l 0 (lo_point p) + tilt * lo_twins j l p) ^ 2) := by
  have half : 2 * lo_half ≤ lo_top := by grind [lo_half]
  obtain ⟨wave, eq⟩ := IsWave.add_mul (f := diagonalOf lo_order X) (isWave_operator _ _ 0)
    (isWave_twins lo_half lo_sea half (lo_node j • polarAxis)) tilt
  --> wave : IsWave (2 * (2 * lo_order)) fun x => diagonalOf lo_order X x + tilt * twins (series lo_half lo_sea) (lo_node j • polarAxis, x)
  --> eq : ∀ (l : ℕ) (m : ℤ) (r : ℝ), multipole (fun x => diagonalOf lo_order X x + tilt * twins (series lo_half lo_sea) (lo_node j • polarAxis, x)) l m r = multipole (diagonalOf lo_order X) l m r + tilt * multipole (fun p => twins (series lo_half lo_sea) (lo_node j • polarAxis, p)) l m r
  refine ⟨wave.decays,
    sqrt_le_sqrt ((wave.integral_sq_le (L := lo_top) (fun l m hm out r => ?_)
      (by rw [← lo_radial_eq]; exact H.rule)).trans_eq ?_)⟩
  --> l : ℕ;  m : ℤ;  hm : m ∈ helicities l;  out : lo_top < l ∨ m ≠ 0;  r : ℝ
  --> ⊢ multipole (fun x => diagonalOf lo_order X x + tilt * twins (series lo_half lo_sea) (lo_node j • polarAxis, x)) l m r = 0
  · rw [eq, multipole_twins, ite_eq_right (by omega), mul_zero, add_zero, multipole_diagonalOf hm,
      ite_eq_right_iff]
    --> ⊢ m = 0 → ∑ b ∈ keptSubshells lo_order 0, ∑ c ∈ keptSubshells lo_order 0, (∑ m ∈ range (min b.2 c.2 + 1), ↑(degeneracy m) * (gaunt l b.2 c.2 0 ↑m ↑m * X m b c)) * (radial b.1 b.2 (r / √2) * radial c.1 c.2 (r / √2)) = 0
    exact fun _ => sum_eq_zero fun a ha => sum_eq_zero fun b hb => by
      --> x✝ : m = 0;  a : Subshell;  ha : a ∈ keptSubshells lo_order 0;  b : Subshell
      --> hb : b ∈ keptSubshells lo_order 0
      --> ⊢ (∑ m ∈ range (min a.2 b.2 + 1), ↑(degeneracy m) * (gaunt l a.2 b.2 0 ↑m ↑m * X m a b)) * (radial a.1 a.2 (r / √2) * radial b.1 b.2 (r / √2)) = 0
      simp [gaunt_eq_zero_of_not_isTriad (show ¬IsTriad l a.2 b.2 by grind)]
  --> ⊢ 1.001 ^ 2 * ∑ l ∈ range (lo_top + 1), ∑ p ∈ range (lo_top + 1), lo_point_root p ^ 2 * multipole (fun x => diagonalOf lo_order X x + tilt * twins (series lo_half lo_sea) (lo_node j • polarAxis, x)) l 0 (lo_point p) ^ 2 = 1.001 ^ 2 * …
  · simp only [eq, multipole_twins, true_and]
    rfl

/-- **The norm of a diagonal in fixed point.** The factor `1.001` pays for the quadrature, and the
term `1e-4` for rounding. -/
theorem HasWeight.l2NormLE_blended (H : HasWeight) (tilt : ℝ) (j : ℕ)
    (valid : ∀ l < lo_top + 1, ∀ p < lo_top + 1, atPoint limit T sign spins l p < lo_invalid) :
    L2NormLE (fun x => diagonalOf lo_order (blended (truncated limit T) sign spins) x +
        tilt * twins sea (lo_node j • polarAxis, x))
      (1.001 * (diagonalNorm limit T sign spins tilt j + 1e-4)) := by
  have top := H.top_le
  --> top : lo_top = 2 * lo_order ∧ 3 ≤ lo_order ∧ lo_order ≤ 49
  let grid := range (lo_top + 1) ×ˢ range (lo_top + 1)
  have values := euclideanLE_finset grid
    (x := fun i => lo_value (atPoint limit T sign spins i.1 i.2) +
      lo_point_root i.2 * (tilt * lo_twins j i.1 i.2)) fun _ => le_rfl
  --> values : EuclideanLE (fun x => x ∈ grid) (fun i => lo_value (atPoint limit T sign spins i.1 i.2) + lo_point_root i.2 * (tilt * lo_twins j i.1 i.2)) √(∑ i ∈ grid, (lo_value (atPoint limit T sign spins i.1 i.2) + lo_point_root i.2 * (tilt * lo_twins j i.1 i.2)) ^ 2)
  have tracks := Tracks.of_near (n := 0) (euclideanLE_const grid (r := 1e-6) (by norm_num))
    fun i _ =>
      Near.mono (H.withinUlps_atPoint limit T sign spins i.1 i.2) rfl (by norm_num [lo_ulp_eq])
  --> tracks : Tracks (fun x => x ∈ grid) (fun i => atPoint limit T sign spins i.1 i.2) (fun i => lo_point_root i.2 * multipole (diagonalOf lo_order (blended (truncated limit T) sign spins)) i.1 0 (lo_point i.2)) (√↑(#grid) * 1e-6) fun x => 0
  have norm := ((tracks.euclideanLE (by grind)).add values).sqrt_le grid fun _ => id
  --> norm : √(∑ i ∈ grid, (lo_point_root i.2 * multipole (diagonalOf lo_order (blended (truncated limit T) sign spins)) i.1 0 (lo_point i.2) - lo_value (atPoint limit T sign spins i.1 i.2) + (lo_value (atPoint limit T sign spins i.1 i.2) + lo_point_root i.2 * (tilt * lo_twins j i.1 i.2))) ^ 2) ≤ √↑(#grid) * 1e-6 + √(∑ i ∈ grid, (lo_value (atPoint limit T sign spins i.1 i.2) + lo_point_root i.2 * (tilt * lo_twins j i.1 i.2)) ^ 2)
  simp only [← add_assoc, sub_add_cancel, ← mul_add, grid, sum_product, mul_pow, card_product,
    card_range] at norm
  --> norm : √(∑ x ∈ range (lo_top + 1), ∑ x_1 ∈ range (lo_top + 1), lo_point_root x_1 ^ 2 * (multipole … x 0 (lo_point x_1) + tilt * lo_twins j x x_1) ^ 2) ≤ √↑((lo_top + 1) * (lo_top + 1)) * 1e-6 + √(∑ x ∈ range (lo_top + 1), ∑ x_1 ∈ range (lo_top + 1), (lo_value (atPoint limit T sign spins x x_1) + lo_point_root x_1 * (tilt * lo_twins j x x_1)) ^ 2)
  refine (H.l2NormLE_diagonalOf _ tilt j).mono ?_
  --> ⊢ √(1.001 ^ 2 * ∑ l ∈ range (lo_top + 1), ∑ p ∈ range (lo_top + 1), lo_point_root p ^ 2 * (multipole (diagonalOf lo_order …) l 0 (lo_point p) + tilt * lo_twins j l p) ^ 2) ≤ 1.001 * …
  grw [sqrt_mul (sq_nonneg _), sqrt_sq (by norm_num), norm, add_comm, ← diagonalNorm,
    show lo_top ≤ 99 by omega]
  --> ⊢ 1.001 * (… + √↑((99 + 1) * (99 + 1)) * 1e-6) ≤ 1.001 * (diagonalNorm limit T sign spins tilt j + 1e-4)
  norm_num

end Jellium.Parquet

end

end Jellium.Lower.Parquet.Diagonals

section Jellium.Lower.Parquet.Claims

/-!
# The claims at one node

The data claim bounds on each tail at each node, and on the distance of the self-energy from a
series. They are true if they exceed the computed values by more than the errors. A tail needs whole
products, but the self-energy only their traces.

The results are `Node.hasSlice` and `Node.energy_le`.
-/

open Finset MeasureTheory Numerics Real Jellium.Oscillator
open scoped Shortcuts

noncomputable section

namespace Jellium.Parquet

variable {X Y L G : Blocks} {f g l : Triple → ℝ}

/-- The matrices of a tail are symmetric, and conserve the parity. -/
theorem HasGram.isSymmetric {w : Space → ℝ} (h : HasGram w G) (X Y L : Blocks) :
    IsSymmetric (tailBlocks lo_order G X Y L) where
  symm m a b := by
    --> ⊢ tailBlocks lo_order G X Y L m b a = tailBlocks lo_order G X Y L m a b
    simp only [tailBlocks, h.pairing_comm a b, hasGram_one.pairing_comm a b, add_comm]
  parity m a b odd := ite_eq_right odd

/-- Exchange changes the sign of the entries of odd parity, so a blend just reweights the
matrices. -/
theorem blend_eq {Q : Space} (eq : ∀ k, f (Q, k) = operator lo_order X (mix (√2)⁻¹ (√2)⁻¹ k))
    (r : ℝ) (k : Space × Space) :
    blend r f (Q, k) =
      operator lo_order (reweighted (fun p _ => r ^ p) X) (mix (√2)⁻¹ (√2)⁻¹ k) := by
  simp only [blend, eq, operator_mix_swap k.1 k.2, mul_operator, operator_add]
  --> ⊢ operator lo_order (fun m b c => (1 + r) / 2 * X m b c + (1 - r) / 2 * ((-1) ^ c.2 * X m b c)) (mix (√2)⁻¹ (√2)⁻¹ k) = …
  congr! 4 with m a b
  --> m : ℕ;  a b : Subshell
  --> ⊢ (1 + r) / 2 * X m a b + (1 - r) / 2 * ((-1) ^ b.2 * X m a b) = reweighted (fun p x => r ^ p) X m a b
  rw [reweighted, neg_one_pow_eq_pow_mod_two]
  --> ⊢ (1 + r) / 2 * X m a b + (1 - r) / 2 * ((-1) ^ (b.2 % 2) * X m a b) = r ^ (b.2 % 2) * X m a b
  obtain h | h := b.2.mod_two_eq_zero_or_one <;> rw [h] <;> ring

theorem reweighted_reweighted (ρ σ : ℕ → ℕ → ℝ) :
    reweighted ρ (reweighted σ X) = reweighted (ρ * σ) X :=
  funext₃ fun _ _ _ => (mul_assoc ..).symm

theorem operator_magnified (ρ : ℕ → ℕ → ℝ) (zoom : ℝ) :
    operator lo_order (reweighted ρ (reweighted (fun _ _ => zoom) X)) =
      (zoom * operator lo_order (reweighted ρ X) ·) := by
  simp +unfoldPartialApp only [mul_operator, reweighted, mul_left_comm]

theorem lo_spins_mem (c : ℕ) : 1 ≤ lo_spins c ∧ lo_spins c ≤ 3 := by grind [lo_spins]

/-- The plasmon's amplitude is a sum of Gaussians, so we know its overlaps with the orbitals. -/
theorem hasIntegral_plasmon (potential : Potential.Checks) (j : ℕ) (b : Subshell) :
    HasIntegral (fun z =>
        Potential.amplitude ((√2 / √3) • z - (√3)⁻¹ • lo_node j • polarAxis) * orbital b.1 b.2 0 z)
      (lo_plasmon j b.1 b.2) := by
  have centre : (√3)⁻¹ • lo_node j • polarAxis = (√2 / √3) • (lo_node j / √2) • polarAxis := by
    match_scalars
    --> ⊢ (√3)⁻¹ * lo_node j = √2 / √3 * (lo_node j / √2)
    field
  simp only [Potential.amplitude, sum_mul, mul_assoc (lo_wave _)]
  --> ⊢ HasIntegral (fun z => ∑ x ∈ range lo_waves, lo_wave x * (rexp (-lo_wave_decay x * ‖(√2 / √3) • z - (√3)⁻¹ • lo_node j • polarAxis‖ ^ 2) * orbital b.1 b.2 0 z)) (lo_plasmon j b.1 b.2)
  refine .sum fun i hi => .const_mul ?_ _
  --> i : ℕ;  hi : i ∈ range lo_waves
  --> ⊢ HasIntegral (fun z => rexp (-lo_wave_decay i * …) * orbital b.1 b.2 0 z) (lo_blurred (2 / 3 * lo_wave_decay i) b.1 b.2 (lo_node j / √2))
  have pos := potential.wave_decay_pos (mem_range.1 hi)
  --> pos : 0 < lo_wave_decay i
  refine (hasIntegral_blurred (δ := 2 / 3 * lo_wave_decay i) (by positivity) rfl b.1 b.2 0
    ((lo_node j / √2) • polarAxis)).congr (fun z => ?_) ?_
  --> z : Space
  --> ⊢ … = rexp (-(2 / 3 * lo_wave_decay i) * ‖z - (lo_node j / √2) • polarAxis‖ ^ 2) * orbital b.1 b.2 0 z
  · rw [centre, ← smul_sub, norm_smul, mul_pow]
    --> ⊢ rexp (-lo_wave_decay i * (‖√2 / √3‖ ^ 2 * …)) * orbital b.1 b.2 0 z = rexp (-(2 / 3 * lo_wave_decay i) * ‖z - (lo_node j / √2) • polarAxis‖ ^ 2) * orbital b.1 b.2 0 z
    norm_num [div_pow, mul_assoc, mul_left_comm]
  · simp only [lo_blurred, lo_heat_eq, smul_smul, harmonic_smul, harmonic_polarAxis, norm_smul,
      norm_polarAxis, mul_one, norm_eq_abs, sq_abs, Nat.cast_add, Nat.cast_mul, Nat.cast_one]
    rfl

namespace Node

variable (N : Node)

/-- The tables whose norms we use have no invalid entries. -/
structure IsModerate : Prop extends N.IsPacked where
  /-- The diagonals of both squares are valid. -/
  traces t (ht : t < 2 := by decide) : ownSize (N.square t) < 128 * lo_one
  /-- The entries that we drop are valid. -/
  neglect t (ht : t < 3 - N.leg := by omega) : N.neglect t < 100

/-- One triangle of the tail, magnified. -/
def tail : Slot → ℕ := fun (y, k) =>
  let a := (y.r, y.u)
  let b := (k, y.v)
  if degeneracy y.h * copies a b = 0 then lo_zero
  else lo_multiple (lo_zoom N.c N.j) <| lo_plus (lo_plus (N.square 0 y.h a b) (N.square 1 y.h a b))
    (lo_plus (N.entry 2 y.h a b) (N.entry 2 y.h b a))

/-- The slight errors of both squares. -/
def slightError : ℝ := N.squareError 0 N.weighingError + N.squareError 1 0

/-- The norm of all errors of the tail. -/
def tailError : ℝ :=
  lo_zoom N.c N.j *
    (√2 * (2 * (N.slightError + N.error 2)) + 2 * lo_rounding 17 (N.units 0 + N.units 1))

/-- A bound on the norm of the tail, with the weights for its own channel or for a crossed one. -/
def normBound (crossed : ℕ) : ℝ :=
  (triangleNorm N.tail (lo_emphasis N.c crossed) +
    √(lo_emphasis N.c crossed 1 (2 * lo_top)) * N.tailError) / lo_zoom N.c N.j

/-- A bound on the norm of a diagonal. -/
def diagonalBound (sign : ℕ) (tilt : ℝ) : ℝ :=
  letI limit := lo_limit N.c 3 N.j
  (1.001 * (diagonalNorm limit N.tail sign (lo_spins N.c) (lo_zoom N.c N.j * tilt) N.j + 1e-4) +
    lo_centre * (lo_spins N.c * (N.tailError + leftOut limit N.tail))) / lo_zoom N.c N.j

/-- A bound on the overlap with the twins. -/
def overlapBound : ℝ :=
  (∑ a ∈ range (lo_half + 1), ∑ b ∈ range (lo_half + 1), copies (a, 0) (b, 0) *
    (lo_sea a * lo_sea b * lo_value (stored 17 N.tail (tailSlot 0 (a, 0) (b, 0))) +
      |lo_sea a * lo_sea b| * N.tailError)) / lo_zoom N.c N.j

/-- The checker's test of the claims about a tail. -/
def TailPasses : Prop :=
  0 < lo_zoom N.c N.j ∧ triangleNorm N.tail (lo_emphasis N.c 0) < 100 ∧
  (∀ sign < 2, ∀ l < lo_top + 1, ∀ p < lo_top + 1,
    atPoint (lo_limit N.c 3 N.j) N.tail sign (lo_spins N.c) l p < lo_invalid) ∧
  N.normBound 0 ≤ lo_claim N.c claimNorm N.j ∧
  (∀ sign < 2, √(lo_sphere * N.normBound 1 ^ 2 + 2 * N.diagonalBound sign 0 ^ 2) ≤
    lo_claim N.c (sign + 1) N.j) ∧
  N.diagonalBound 0 (lo_tilt N.c) ≤ lo_claim N.c claimForward N.j ∧
  N.overlapBound ≤ lo_claim N.c claimOverlap N.j

theorem TailPasses.zoom_pos {N : Node} (h : N.TailPasses) : 0 < lo_zoom N.c N.j := h.1

theorem TailPasses.norm_lt {N : Node} (h : N.TailPasses) :
    triangleNorm N.tail (lo_emphasis N.c 0) < 100 := h.2.1

theorem TailPasses.points_lt {N : Node} (h : N.TailPasses) :
    ∀ sign < 2, ∀ l < lo_top + 1, ∀ p < lo_top + 1,
      atPoint (lo_limit N.c 3 N.j) N.tail sign (lo_spins N.c) l p < lo_invalid :=
  h.2.2.1

/-- The computed cost of an electron's collisions. -/
def trace : ℝ :=
  ∑ m ∈ range (lo_order + 1), degeneracy m * ∑ k ∈ range (lo_below m (lo_top + 1)),
    ((lo_species - (-1) ^ lo_l m k) * lo_value (own (N.square 0) m k) +
      lo_value (own (N.square 1) m k) / lo_species)

/-- The error of `trace`. An entry counts at most six times, for its spins and helicities. -/
def traceError : ℝ := 6 * lo_trace_error N.slightError (N.units 0 + N.units 1)

/-- The computed gain from the plasmon square. -/
def gain : ℝ :=
  ∑ k ∈ range lo_longest,
    lo_plasmon N.j (lo_n 0 k) (lo_l 0 k) * lo_value (N.entry 1 0 (subshellAt 0 k) (0, 0))

/-- The error of `gain`. -/
def gainError : ℝ := ∑ k ∈ range lo_longest, |lo_plasmon N.j (lo_n 0 k) (lo_l 0 k)| * N.error 1

/-- The checker's test of the claim about the self-energy. -/
def EnergyPasses : Prop :=
  (∀ k < lo_longest, N.entry 1 0 (subshellAt 0 k) (0, 0) < lo_invalid) ∧
  (√2 / √3) ^ 3 * (2 / √lo_species * N.gainError + N.traceError) +
      |(√2 / √3) ^ 3 * (2 / √lo_species * N.gain - N.trace) - lo_claimed_energy N.c N.j| ≤
    lo_claimed_error N.c N.j

variable (H : N.IsModerate)
include H

theorem abs_gain_sub_le (h : N.Samples 1 Y) (passes : N.EnergyPasses) :
    |N.gain - ∑ b ∈ keptSubshells lo_order 0, lo_plasmon N.j b.1 b.2 * Y 0 b (0, 0)| ≤
      N.gainError := by
  grw [H.sum_keptSubshells (Nat.zero_le _), ← lo_longest, gain, ← sum_sub_distrib,
    abs_sum_le_sum_abs]
  --> ⊢ ∑ i ∈ range lo_longest, |lo_plasmon N.j (lo_n 0 i) (lo_l 0 i) * lo_value (N.entry 1 0 (subshellAt 0 i) (0, 0)) - lo_plasmon N.j (subshellAt 0 i).1 (subshellAt 0 i).2 * Y 0 (subshellAt 0 i) (0, 0)| ≤ N.gainError
  refine sum_le_sum fun k hk => ?_
  --> k : ℕ;  hk : k ∈ range lo_longest
  --> ⊢ |lo_plasmon N.j (lo_n 0 k) (lo_l 0 k) * lo_value (N.entry 1 0 (subshellAt 0 k) (0, 0)) - lo_plasmon N.j (subshellAt 0 k).1 (subshellAt 0 k).2 * Y 0 (subshellAt 0 k) (0, 0)| ≤ |lo_plasmon N.j (lo_n 0 k) (lo_l 0 k)| * N.error 1
  rw [mem_range] at hk
  --> hk : k < lo_longest
  have entry : IsEntry ((0, 0, 0), subshellAt 0 k) := ⟨by simp [IsColumn], (H.subshellAt_spec hk).1⟩
  grw [← mul_sub, abs_mul, ← h.near entry (passes.1 k hk)]

section

variable (cubic : Approximates (N.square 0) X (N.squareError 0 N.weighingError) (N.units 0))
  (quadratic : Approximates (N.square 1) Y (N.squareError 1 0) (N.units 1))
include cubic quadratic

/-- The computed trace is close to the share of the two squares in the self-energy. -/
theorem abs_trace_sub_le :
    |N.trace - blockTrace lo_order fun m b c =>
      (lo_species - (-1) ^ c.2) * X m b c + Y m b c / lo_species| ≤ N.traceError := by
  have term {ν a b c d : ℝ} (h : ν = 1 ∨ ν = 2) (l : ℕ) :
      2 * |(ν - (-1) ^ l) * a + c / ν - ((ν - (-1) ^ l) * b + d / ν)| ≤
        6 * (|a - b| + |c - d|) := by
    grw [add_sub_add_comm, ← mul_sub, ← sub_div, abs_add_le, abs_mul, abs_div, abs_sub ν]
    --> ⊢ 2 * ((|ν| + |(-1) ^ l|) * |a - b| + |c - d| / |ν|) ≤ 6 * (|a - b| + |c - d|)
    obtain rfl | rfl := h <;> norm_num <;> linarith [abs_nonneg (a - b), abs_nonneg (c - d)]
  have both := add_le_add (cubic.sum_le H.toIsLaidOut (H.traces 0))
    (quadratic.sum_le H.toIsLaidOut (H.traces 1))
  --> both : ((overColumns fun i => |lo_value (N.square 0 i.1 i.2 i.2) - X i.1 i.2 i.2|) + overColumns fun i => |lo_value (N.square 1 i.1 i.2 i.2) - Y i.1 i.2 i.2|) ≤ lo_trace_error (N.squareError 0 N.weighingError) (N.units 0) + lo_trace_error (N.squareError 1 0) (N.units 1)
  unfold overColumns at both
  --> both : ∑ m ∈ range (lo_order + 1), ∑ b ∈ keptSubshells lo_order m, (fun i => …) (m, b) + ∑ m ∈ range (lo_order + 1), ∑ b ∈ keptSubshells lo_order m, (fun i => …) (m, b) ≤ …
  refine le_trans ?_ ((mul_le_mul_of_nonneg_left (a := 6) both (by simp)).trans_eq
    (by push_cast [traceError, lo_trace_error, slightError]; ring))
  --> ⊢ … ≤ 6 * (∑ m ∈ range (lo_order + 1), ∑ b ∈ keptSubshells lo_order m, (fun i => |lo_value (N.square 0 i.1 i.2 i.2) - X i.1 i.2 i.2|) (m, b) + ∑ m ∈ range (lo_order + 1), ∑ b ∈ keptSubshells lo_order m, (fun i => |lo_value (N.square 1 i.1 i.2 i.2) - Y i.1 i.2 i.2|) (m, b))
  grw [trace, blockTrace, ← sum_sub_distrib, abs_sum_le_sum_abs, ← sum_add_distrib, mul_sum]
  refine sum_le_sum fun m hm => ?_
  --> m : ℕ;  hm : m ∈ range (lo_order + 1)
  --> ⊢ |↑(degeneracy m) * ∑ k ∈ range (lo_below m (lo_top + 1)), ((↑lo_species - (-1) ^ lo_l m k) * lo_value (own (N.square 0) m k) + lo_value (own (N.square 1) m k) / ↑lo_species) - ↑(degeneracy m) * ∑ b ∈ keptSubshells lo_order m, ((↑lo_species - (-1) ^ b.2) * X m b b + Y m b b / ↑lo_species)| ≤ 6 * (… + …)
  simp only [H.sum_keptSubshells (mem_range_succ_iff.1 hm)]
  grw [← mul_sub, abs_mul, Nat.abs_cast, degeneracy_le, ← sum_sub_distrib, abs_sum_le_sum_abs,
    ← sum_add_distrib, mul_sum, mul_sum]
  exact sum_le_sum fun k _ => term lo_species_mem _

/-- The table of the tail is close to the magnified sum of the two squares and the linear term. -/
theorem isClose_tail (linear : N.Samples 2 L) (passes : N.TailPasses) (symmetric : IsSymmetric G)
    (eq : ∀ m a b, (a.2 + b.2) % 2 = 0 → G m a b = X m a b + Y m a b + (L m a b + L m b a)) :
    IsClose (reweighted (fun _ _ => lo_zoom N.c N.j) G) (triangle N.tail) N.tailError := by
  obtain ⟨⟨Δ, first, hX⟩, ⟨Δ', second, hY⟩, e, third, hL⟩ := cubic, quadratic, linear
  --> Δ : Blocks;  first : IsSlight Δ (N.squareError 0 N.weighingError)
  --> hX : ∀ (m : ℕ), ∀ b ∈ keptSubshells lo_order m, ∀ c ∈ keptSubshells lo_order m, Near (N.square 0 m b c) (X m b c) (Δ m b c + Δ m c b + ↑(N.units 0) * lo_ulp)
  --> Δ' : Blocks;  second : IsSlight Δ' (N.squareError 1 0)
  --> hY : ∀ (m : ℕ), ∀ b ∈ keptSubshells lo_order m, ∀ c ∈ keptSubshells lo_order m, Near (N.square 1 m b c) (Y m b c) (Δ' m b c + Δ' m c b + ↑(N.units 1) * lo_ulp)
  --> e : Entry → ℝ;  third : EuclideanLE IsEntry e (N.error 2)
  --> hL : ∀ (i : Entry), IsEntry i → WithinUlps (flat (N.entry 2) i) (flat L i + e i) (0 i)
  let D : Blocks := fun m a b => Δ m a b + Δ' m a b + |e ((m, b), a)|
  have half : EuclideanLE IsEntry (flat D) (N.slightError + N.error 2) :=
    (first.add second).norm.add (third.mono le_rfl fun _ hi _ => ⟨hi, (abs_abs _).le⟩)
  rw [tailError, two_mul]
  --> ⊢ IsClose … (triangle N.tail) (↑(lo_zoom N.c N.j) * (√2 * (N.slightError + N.error 2 + (N.slightError + N.error 2)) + 2 * lo_rounding 17 (N.units 0 + N.units 1)))
  refine H.isClose (U := fun m a b => D m a b + D m b a) N.tail (symmetric.reweighted _)
    (fun ⟨⟨m, b⟩, a⟩ ⟨⟨⟨hb, ha⟩, counted⟩, even⟩ => ?_)
    (.triangleLE (half.add half.transpose) fun _ _ _ => add_comm ..)
    (by simp [lo_emphasis, one_le_pow₀, lo_spins_mem]) passes.norm_lt
  --> x✝¹ : Entry;  m : ℕ;  b a : Subshell;  x✝ : IsCounted ((m, b), a);  hb : IsColumn ((m, b), a).1
  --> ha : ((m, b), a).2 ∈ keptSubshells lo_order ((m, b), a).1.1
  --> counted : copies ((m, b), a).2 ((m, b), a).1.2 ≠ 0
  --> even : (((m, b), a).2.2 + ((m, b), a).1.2.2) % 2 = 0
  --> ⊢ Near (N.tail (flat tailSlot ((m, b), a))) (flat … ((m, b), a)) (↑(lo_zoom N.c N.j) * (flat (fun m a b => D m a b + D m b a) ((m, b), a) + ↑(N.units 0 + N.units 1) * lo_ulp))
  have entry {a b} (h) := (hL ((m, b), a) h).trans (congrArg abs (add_sub_cancel_left ..)).le
  --> entry : ∀ {a b : Subshell}, IsEntry ((m, b), a) → Near (flat (N.entry 2) ((m, b), a)) (flat L ((m, b), a)) (↑(0 ((m, b), a)) * lo_ulp + |e ((m, b), a)|)
  rw [tail, ite_eq_right (mul_ne_zero (by grind only [degeneracy]) counted)]
  refine .multiple
    ((((hX m a ha b hb).add (hY m a ha b hb)).add ((entry ⟨hb, ha⟩).add (entry ⟨ha, hb⟩))).mono
      (eq m a b even) (le_of_eq ?_)) _
  --> ⊢ Δ m a b + Δ m b a + ↑(N.units 0) * lo_ulp + (Δ' m a b + Δ' m b a + ↑(N.units 1) * lo_ulp) + (↑(0 ((m, b), a)) * lo_ulp + |e ((m, b), a)| + (↑(0 ((m, a), b)) * lo_ulp + |e ((m, a), b)|)) = … + ↑(N.units 0 + N.units 1) * lo_ulp
  simp only [flat, D, Pi.zero_apply, Nat.cast_add (N.units 0)]
  --> ⊢ … + (↑0 * lo_ulp + |e ((m, b), a)| + (↑0 * lo_ulp + |e ((m, a), b)|)) = Δ m a b + Δ' m a b + |e ((m, b), a)| + (Δ m b a + Δ' m b a + |e ((m, a), b)|) + (↑(N.units 0) + ↑(N.units 1)) * lo_ulp
  ring

end

section

variable (passes : N.TailPasses)
  (close : IsClose (reweighted (fun _ _ => lo_zoom N.c N.j) X) (triangle N.tail) N.tailError)
include passes close

/-- A weighted norm of the true tail is bounded by that of the table and its errors. -/
theorem le_normBound {ρ : ℕ → ℕ → ℝ} (crossed : ℕ)
    (eq : ∀ p e, ρ p e ^ 2 = lo_emphasis N.c crossed p e) :
    l2Norm (operator lo_order (reweighted ρ X)) ≤ N.normBound crossed := by
  rw [normBound, le_div_iff₀' (mod_cast passes.zoom_pos), ← Nat.abs_cast, ← l2Norm_const_mul,
    ← operator_magnified]
  --> ⊢ l2Norm (operator lo_order (reweighted ρ (reweighted (fun x x_1 => ↑(lo_zoom N.c N.j)) X))) ≤ triangleNorm N.tail (lo_emphasis N.c crossed) + √↑(lo_emphasis N.c crossed 1 (2 * lo_top)) * N.tailError
  refine (close.reweighted fun p hp e he => abs_le_sqrt ?_).l2Norm_le
    (H.euclideanLE_triangle _ (eq · · |>.le))
  --> p : ℕ;  hp : p ≤ 1;  e : ℕ;  he : e ≤ 2 * lo_top
  --> ⊢ ρ p e ^ 2 ≤ ↑(lo_emphasis N.c crossed 1 (2 * lo_top))
  have := (lo_spins_mem N.c).1
  --> this : 1 ≤ lo_spins N.c
  rw [eq, lo_emphasis, lo_emphasis]
  --> ⊢ ↑(if crossed = 0 then lo_spins N.c ^ p else (lo_spins N.c ^ p) ^ 2 * lo_burden e) ≤ ↑(if crossed = 0 then lo_spins N.c ^ 1 else (lo_spins N.c ^ 1) ^ 2 * lo_burden (2 * lo_top))
  split_ifs <;> grw [hp]
  --> h✝ : ¬crossed = 0
  --> ⊢ ↑((lo_spins N.c ^ 1) ^ 2 * lo_burden e) ≤ ↑((lo_spins N.c ^ 1) ^ 2 * lo_burden (2 * lo_top))
  grw [monotone_lo_burden he]

/-- A diagonal of the true tail is bounded by that of the table, and an allowance for the errors and
for the high degrees that were left out. -/
theorem le_diagonalBound {sign : ℕ} (lt : sign < 2) (tilt : ℝ) :
    l2Norm (fun x =>
        diagonalOf lo_order (reweighted (fun p _ => ((-1) ^ sign * lo_spins N.c) ^ p) X) x +
          tilt * twins sea (lo_node N.j • polarAxis, x)) ≤
      N.diagonalBound sign tilt := by
  have spins := lo_spins_mem N.c
  --> spins : 1 ≤ lo_spins N.c ∧ lo_spins N.c ≤ 3
  have key := ((H.isClose_truncated _ _ close).reweighted (r := lo_spins N.c)
    fun p _ _ _ => by interval_cases p <;> simp [spins]).l2Norm_diagonal_le
    (H.l2NormLE_blended _ _ _ _ (lo_zoom N.c N.j * tilt) N.j (passes.points_lt sign lt))
  --> key : (l2Norm fun x => diagonalOf lo_order (reweighted (fun p x => ((-1) ^ sign * ↑(lo_spins N.c)) ^ p) (reweighted (fun x x_1 => ↑(lo_zoom N.c N.j)) X)) x + ↑(lo_zoom N.c N.j) * tilt * twins sea (lo_node N.j • polarAxis, x)) ≤ 1.001 * (diagonalNorm (lo_limit N.c 3 N.j) N.tail sign (lo_spins N.c) (↑(lo_zoom N.c N.j) * tilt) N.j + 1e-4) + lo_centre * (↑(lo_spins N.c) * (N.tailError + leftOut (lo_limit N.c 3 N.j) N.tail))
  simp only [diagonalOf, operator_magnified, mul_assoc _ tilt, ← mul_add, l2Norm_const_mul,
    Nat.abs_cast] at key
  --> key : (↑(lo_zoom N.c N.j) * l2Norm fun x => operator lo_order (reweighted … X) (mix (√2)⁻¹ (√2)⁻¹ (x, 0)) + tilt * …) ≤ …
  exact (le_div_iff₀' (mod_cast passes.zoom_pos)).2 key

theorem le_overlapBound :
    ∫ k, operator lo_order X (mix (√2)⁻¹ (√2)⁻¹ k) * twins sea k ≤ N.overlapBound := by
  have half : lo_half ≤ lo_order := Nat.div_le_self ..
  rw [overlapBound, le_div_iff₀' (mod_cast passes.zoom_pos), integral_operator_mul_twins _ _ half]
  --> ⊢ ↑(lo_zoom N.c N.j) * ∑ a ∈ range (lo_half + 1), ∑ b ∈ range (lo_half + 1), lo_sea a * lo_sea b * X 0 (a, 0) (b, 0) ≤ ∑ a ∈ range (lo_half + 1), ∑ b ∈ range (lo_half + 1), ↑(copies (a, 0) (b, 0)) * (lo_sea a * lo_sea b * lo_value (stored 17 N.tail (tailSlot 0 (a, 0) (b, 0))) + |lo_sea a * lo_sea b| * N.tailError)
  refine le_of_eq_of_le ?_ ((close.sum_mul_le half lo_sea).trans_eq
    (sum_congr rfl fun a ha => sum_congr rfl fun b hb => ?_))
  --> ⊢ … = ∑ a ∈ range (lo_half + 1), ∑ b ∈ range (lo_half + 1), lo_sea a * lo_sea b * reweighted (fun x x_1 => ↑(lo_zoom N.c N.j)) X 0 (a, 0) (b, 0)
  · simp only [reweighted, mul_sum, mul_left_comm]
  --> a : ℕ;  ha : a ∈ range (lo_half + 1);  b : ℕ;  hb : b ∈ range (lo_half + 1)
  --> ⊢ ↑(copies (a, 0) (b, 0)) * (lo_sea a * lo_sea b * triangle N.tail 0 (a, 0) (b, 0) + |lo_sea a * lo_sea b| * N.tailError) = …
  · rw [H.stored_eq (by simp [Holds]; /-> ⊢ a ≤ lo_order ∧ b ≤ lo_order -/ grind)]
    --> ⊢ … = ↑(copies (a, 0) (b, 0)) * (lo_sea a * lo_sea b * lo_value (N.tail (tailSlot 0 (a, 0) (b, 0))) + |lo_sea a * lo_sea b| * N.tailError)
    rfl

end

variable (hj : N.j < lo_nodes + 1) (hf : IsRotated N.leg (N.kernel 0) f)
  (hg : IsRotated N.leg (N.kernel 1) g)
include hj hf hg

/-- **The claims about a tail are true.** -/
theorem hasSlice (hl : IsRotated N.leg (N.kernel 2) l) (leg : N.leg = 0) (passes : N.TailPasses)
    (priced : IsPriced) :
    HasSlice (tailOf (fun r => squares.weight (r / 2)) f g l) (lo_spins N.c) sea (lo_tilt N.c)
      (lo_node N.j • polarAxis) (lo_claim N.c · N.j) := by
  -- At the node, the kernels are matrices, and the computed tail is close to the true one.
  obtain ⟨X, hf, hX⟩ := N.exists_samples H.toHasWeight hj hf (H.neglect 0)
  --> X : Blocks;  hf : ∀ (k : Space × Space), f (lo_node N.j • polarAxis, k) = operator lo_order X k
  --> hX : N.Samples 0 X
  obtain ⟨Y, hg, hY⟩ := N.exists_samples H.toHasWeight hj hg (H.neglect 1)
  --> Y : Blocks;  hg : ∀ (k : Space × Space), g (lo_node N.j • polarAxis, k) = operator lo_order Y k
  --> hY : N.Samples 1 Y
  obtain ⟨L, hl, hL⟩ := N.exists_samples H.toHasWeight hj hl (H.neglect 2)
  --> L : Blocks;  hl : ∀ (k : Space × Space), l (lo_node N.j • polarAxis, k) = operator lo_order L k
  --> hL : N.Samples 2 L
  have ⟨_, _, _, own, crossed, forward, overlap⟩ := passes
  --> left✝² : 0 < lo_zoom N.c N.j;  left✝¹ : triangleNorm N.tail (lo_emphasis N.c 0) < 100
  --> left✝ : ∀ sign < 2, ∀ l < lo_top + 1, ∀ p < lo_top + 1, atPoint (lo_limit N.c 3 N.j) N.tail sign (lo_spins N.c) l p < lo_invalid
  --> own : N.normBound 0 ≤ lo_claim N.c 0 N.j
  --> crossed : ∀ sign < 2, √(lo_sphere * N.normBound 1 ^ 2 + 2 * N.diagonalBound sign 0 ^ 2) ≤ lo_claim N.c (sign + 1) N.j
  --> forward : N.diagonalBound 0 (lo_tilt N.c) ≤ lo_claim N.c 3 N.j
  --> overlap : N.overlapBound ≤ lo_claim N.c 4 N.j
  have gram := H.hasGram (leg := N.leg) (by omega) N.j
  --> gram : HasGram (fun z => weightAt N.leg (lo_node N.j / ↑(N.leg + 1)) (√2 • z)) (gramAt N.leg N.j)
  have symmetric := gram.isSymmetric X Y L
  --> symmetric : IsSymmetric (tailBlocks lo_order (gramAt N.leg N.j) X Y L)
  have close := N.isClose_tail H (N.approximates_cubic H.1 (by omega) hX (H.traces 0))
    (N.approximates_quadratic H.1 hY (H.traces 1)) hL passes symmetric fun _ _ _ h => ite_eq_left h
  --> close : IsClose (reweighted (fun x x_1 => ↑(lo_zoom N.c N.j)) (tailBlocks lo_order (gramAt N.leg N.j) X Y L)) (triangle N.tail) N.tailError
  have eq := tailOf_eq (w := fun r => squares.weight (r / 2)) (G := gramAt N.leg N.j) hf hg hl
    (by simpa [weightAt, leg, show √4 = 2 by norm_num] using! gram)
  -- the four claims: the norm, the norms on spheres, the forward scattering and the overlap
  --> eq : ∀ (k : Space × Space), tailOf (fun r => squares.weight (r / 2)) f g l (lo_node N.j • polarAxis, k) = operator lo_order (tailBlocks lo_order (gramAt N.leg N.j) X Y L) (mix (√2)⁻¹ (√2)⁻¹ k)
  refine ⟨own.trans' ?_, fun sign lt q hq => (crossed sign lt).trans' (sqrt_le_sqrt ?_),
      forward.trans' ?_, overlap.trans' ?_⟩ <;>
    simp only [blend_eq eq, eq]
  --> ⊢ (l2Norm fun k => operator lo_order (reweighted (fun p x => √↑(lo_spins N.c) ^ p) (tailBlocks lo_order (gramAt N.leg N.j) X Y L)) (mix (√2)⁻¹ (√2)⁻¹ k)) ≤ N.normBound 0
  · exact (congrArg (√·) (integral_mix half_add_half (operator _ _ · ^ 2))).trans_le <|
      N.le_normBound H passes close 0 fun p _ => by simp [lo_emphasis, pow_right_comm _ p]
  --> sign : ℕ;  lt : sign < 2;  q : ℝ;  hq : q ≥ 0
  --> ⊢ ∫ (p : Space), ∫ (u : Space), operator lo_order (reweighted (fun p x => ((-1) ^ sign * ↑(lo_spins N.c)) ^ p) (tailBlocks lo_order (gramAt N.leg N.j) X Y L)) (mix (√2)⁻¹ (√2)⁻¹ (p, q • u)) ^ 2 ∂directions ≤ lo_sphere * N.normBound 1 ^ 2 + 2 * N.diagonalBound sign 0 ^ 2
  · have pos := priced.shells.1.le
    --> pos : 0 ≤ lo_sphere
    grw [average_operator_le pos hq fun l hl =>
        l.even_or_odd.imp (priced.boundsRadials hl) (⟨·, (symmetric.reweighted _).symm⟩),
      reweighted_reweighted,
      pow_le_pow_left₀ (l2Norm_nonneg _) (N.le_normBound H passes close 1 ?_),
      ← pow_le_pow_left₀ (l2Norm_nonneg _) (N.le_diagonalBound H passes close lt 0)]
    --> ⊢ lo_sphere * N.normBound 1 ^ 2 + 2 * l2Norm (diagonalOf lo_order …) ^ 2 ≤ lo_sphere * N.normBound 1 ^ 2 + 2 * (l2Norm fun x => diagonalOf lo_order (reweighted (fun p x => ((-1) ^ sign * ↑(lo_spins N.c)) ^ p) (tailBlocks lo_order (gramAt N.leg N.j) X Y L)) x + 0 * twins sea (lo_node N.j • polarAxis, x)) ^ 2
    · simp only [zero_mul, add_zero, le_rfl]
    --> ⊢ ∀ (p e : ℕ), ((fun x e => √↑(∑ t ∈ range (e + 1), lo_burden_step t)) * fun p x => ((-1) ^ sign * ↑(lo_spins N.c)) ^ p) p e ^ 2 = ↑(lo_emphasis N.c 1 p e)
    · intro p e
      --> p e : ℕ
      simp [lo_emphasis, ← lo_burden.eq_1, mul_pow, pow_right_comm _ _ 2, mul_comm]
  --> ⊢ (l2Norm fun p => operator lo_order (reweighted (fun p x => ↑(lo_spins N.c) ^ p) (tailBlocks lo_order (gramAt N.leg N.j) X Y L)) (mix (√2)⁻¹ (√2)⁻¹ (p, 0)) + lo_tilt N.c * twins sea (lo_node N.j • polarAxis, p)) ≤ N.diagonalBound 0 (lo_tilt N.c)
  · simpa [diagonalOf] using N.le_diagonalBound H passes close two_pos (lo_tilt N.c)
  --> ⊢ ∫ (k : Space × Space), operator lo_order (tailBlocks lo_order (gramAt N.leg N.j) X Y L) (mix (√2)⁻¹ (√2)⁻¹ k) * twins sea k ≤ N.overlapBound
  · exact N.le_overlapBound H passes close

/-- **The claim about the self-energy is true.** -/
theorem energy_le (potential : Potential.Checks) (leg : N.leg = 1) (passes : N.EnergyPasses) :
    |selfEnergyOf lo_species (fun r => squares.weight (r / √3)) Potential.amplitude f g
          (lo_node N.j • polarAxis) -
        lo_claimed_energy N.c N.j| ≤
      lo_claimed_error N.c N.j := by
  obtain ⟨X, hf, hX⟩ := N.exists_samples H.toHasWeight hj hf (H.neglect 0)
  --> X : Blocks;  hf : ∀ (k : Space × Space), f (lo_node N.j • polarAxis, k) = operator lo_order X k
  --> hX : N.Samples 0 X
  obtain ⟨Y, hg, hY⟩ := N.exists_samples H.toHasWeight hj hg (H.neglect 1)
  -- The self-energy is a gain less a trace, and we have computed both.
  --> Y : Blocks;  hg : ∀ (k : Space × Space), g (lo_node N.j • polarAxis, k) = operator lo_order Y k
  --> hY : N.Samples 1 Y
  have eq := selfEnergyOf_eq (w := fun r => squares.weight (r / √3)) (G := gramAt N.leg N.j) hf hg
    lo_species Potential.amplitude
    (by simpa [weightAt, leg, smul_smul, inv_mul_eq_div] using! H.hasGram one_lt_two N.j)
  --> eq : selfEnergyOf (↑lo_species) (fun r => squares.weight (r / √3)) Potential.amplitude f g (lo_node N.j • polarAxis) = (√2 / √3) ^ 3 * (2 / √↑lo_species * commutator Potential.amplitude g (lo_node N.j • polarAxis) - blockTrace lo_order fun m b c => (↑lo_species - (-1) ^ c.2) * pairing lo_order (gramAt N.leg N.j) X X m b c + pairing lo_order identityBlocks Y Y m b c / ↑lo_species)
  have trace := N.abs_trace_sub_le H (N.approximates_cubic H.1 (by omega) hX (H.traces 0))
    (N.approximates_quadratic H.1 hY (H.traces 1))
  --> trace : |N.trace - blockTrace lo_order fun m b c => (↑lo_species - (-1) ^ c.2) * pairing lo_order (gramAt N.leg N.j) X X m b c + pairing lo_order identityBlocks Y Y m b c / ↑lo_species| ≤ N.traceError
  refine (abs_sub_le ..).trans ((add_le_add_left ?_ _).trans passes.2)
  --> ⊢ |… - (√2 / √3) ^ 3 * (2 / √↑lo_species * N.gain - N.trace)| ≤ (√2 / √3) ^ 3 * (2 / √↑lo_species * N.gainError + N.traceError)
  rw [eq, commutator_eq hg (hasIntegral_plasmon potential N.j), ← mul_sub, abs_mul,
    abs_of_nonneg (by positivity), abs_sub_comm, sub_sub_sub_comm, ← mul_sub]
  --> ⊢ (√2 / √3) ^ 3 * |2 / √↑lo_species * (N.gain - ∑ b ∈ keptSubshells lo_order 0, lo_plasmon N.j b.1 b.2 * Y 0 b (0, 0)) - (N.trace - blockTrace lo_order fun m b c => (↑lo_species - (-1) ^ c.2) * pairing lo_order (gramAt N.leg N.j) X X m b c + pairing lo_order identityBlocks Y Y m b c / ↑lo_species)| ≤ …
  grw [abs_sub, abs_mul, abs_of_nonneg (by positivity), N.abs_gain_sub_le H hY passes, trace]

end Node

end Jellium.Parquet

end

end Jellium.Lower.Parquet.Claims

section Jellium.Lower.Parquet.Field

/-!
# The mean field

The constant terms of the squares act through the charge channel at zero transfer. They are radial,
so the result is a finite series of `s` orbitals, which the checker compares with the given one.

Those terms are the `shift` of the cubic square (`t = 0`) and the `offset` of the one-body operators
(`t = 1`). We call their overlaps with the orbitals the *sources*. The result is
`IsSampled.meanField_le`.
-/

open Finset MeasureTheory Numerics Real Jellium.Oscillator
open scoped Shortcuts

noncomputable section

namespace Jellium.Parquet

/-! ### The overlaps of the constant term -/

/-- The checker's recurrence gives the Gaussian moments of the shift. -/
theorem lo_shift_power_eq (k : ℕ) : lo_shift_power k = stepMoment lo_edge lo_cells lo_shift k := by
  induction k with rw [lo_shift_power]
  --> ⊢ (if 0 = 0 then lo_boundary 0 else ↑(2 * 0 - 1) * lo_shift_power (0 - 1) - lo_boundary 0) = stepMoment lo_edge lo_cells lo_shift 0
  | zero => exact stepMoment_zero.symm
  --> ih : lo_shift_power k = stepMoment lo_edge lo_cells lo_shift k
  --> ⊢ (if k + 1 = 0 then lo_boundary 0 else ↑(2 * (k + 1) - 1) * lo_shift_power (k + 1 - 1) - lo_boundary (k + 1)) = stepMoment lo_edge lo_cells lo_shift (k + 1)
  | succ k ih => rw [stepMoment_succ, ← ih]; /-> ⊢ … = ↑(2 * k + 1) * lo_shift_power k - ∑ c ∈ range lo_cells, (lo_shift c - lo_shift (c + 1)) * (lo_edge (c + 1) ^ (2 * k + 1) * rexp (-lo_edge (c + 1) ^ 2 / 2)) -/ rfl

/-- The sources of the mean field are the overlaps of the shift with the s orbitals. -/
theorem HasWeight.lo_source_eq (H : HasWeight) (n : ℕ) :
    lo_source 0 n =
      lo_strength * ∫ p : Space, lo_shift (cellOf ‖p‖) * profile n 0 (‖√2 • p‖ ^ 2) := by
  simp only [lo_source, cellOf, H.edges.integral_mul_profile lo_shift_last, lo_shift_power_eq]
  --> ⊢ (if True then lo_strength * ∑ x ∈ range (n + 1), lo_laguerre n x * (4 * π * lo_gauss 0 * 2 ^ x) * stepMoment lo_edge lo_cells lo_shift (x + 1) else lo_mean n) = lo_strength * ∑ k ∈ range (n + 1), laguerre n 0 k * (4 * π * gauss 0 * 2 ^ k) * stepMoment lo_edge lo_cells lo_shift (k + 1)
  rfl

/-! ### The series -/

/-- Twice the sum over the two squares, and over two radial indices. -/
def fieldSum (F : ℕ → ℕ → ℕ → ℝ) : ℝ :=
  2 * ∑ t ∈ range 2, ∑ n₁ ∈ range (lo_order + 1), ∑ n₀ ∈ range (lo_order + 1), F t n₁ n₀

/-- The coefficients of the mean field, from those of the two factors. -/
def fieldCoeff (C : ℕ → Coeffs) (n : ℕ) : ℝ :=
  fieldSum fun t n₁ n₀ => radial n₀ 0 0 * lo_source t n₁ * C t (n₀, 0) (n₁, 0) (n, 0)

/-- A bound on the distance of the mean field from its series, which includes the rounding errors of
the kernels. -/
def fieldError : ℝ :=
  √(∑ n ∈ range (lo_top + 1),
    (fieldSum (fun t n₁ n₀ => |lo_radial n₀ 0 0 * lo_source t n₁| * lo_kernel_error 0) +
      |fieldSum (fun t n₁ n₀ => lo_radial n₀ 0 0 * lo_source t n₁ *
          if n₀ + n₁ + n ≤ lo_order then lo_value (coefficient 1 t n₀ 0 n₁ 0 n 0) else 0) -
        lo_field n|) ^ 2)

theorem abs_fieldSum_sub_le {a x y : ℕ → ℕ → ℕ → ℝ} {ε : ℝ}
    (h : ∀ t < 2, ∀ i k, |x t i k - y t i k| ≤ ε) :
    |fieldSum (fun t i k => a t i k * x t i k) - fieldSum fun t i k => a t i k * y t i k| ≤
      fieldSum fun t i k => |a t i k| * ε := by
  simp only [fieldSum, ← mul_sub, ← sum_sub_distrib]
  --> ⊢ |2 * ∑ x_1 ∈ range 2, ∑ x_2 ∈ range (lo_order + 1), ∑ x_3 ∈ range (lo_order + 1), a x_1 x_2 x_3 * (x x_1 x_2 x_3 - y x_1 x_2 x_3)| ≤ 2 * ∑ x ∈ range 2, ∑ x_1 ∈ range (lo_order + 1), ∑ x_2 ∈ range (lo_order + 1), |a x x_1 x_2| * ε
  grw [abs_mul, abs_two, abs_sum_le_sum_abs, abs_sum_le_sum_abs, abs_sum_le_sum_abs]
  --> ⊢ 2 * ∑ i ∈ range 2, ∑ i_1 ∈ range (lo_order + 1), ∑ i_2 ∈ range (lo_order + 1), |a i i_1 i_2 * (x i i_1 i_2 - y i i_1 i_2)| ≤ …
  gcongr with t ht
  --> t : ℕ;  ht : t ∈ range 2;  i✝ : ℕ;  a✝¹ : i✝ ∈ range (lo_order + 1);  i : ℕ
  --> a✝ : i ∈ range (lo_order + 1)  ⊢ |a t i✝ i * (x t i✝ i - y t i✝ i)| ≤ |a t i✝ i| * ε
  grw [abs_mul, h t (mem_range.1 ht)]

/-- The mean field is a finite series, since we integrate the kernels against radial functions. -/
theorem HasWeight.meanField_eq (H : HasWeight) {C : ℕ → Coeffs}
    (cubic : Expands lo_order (squares.factor 1) (C 0)) (hop : Expands lo_order squares.hop (C 1))
    (y : Space) : squares.meanField y = series lo_order (fieldCoeff C) (‖y‖ ^ 2) := by
  have first :=
    integral_shift_mul_eq cubic (lo_shift <| cellOf ·) (H.edges.decays lo_shift_last) lo_strength y
  --> first : lo_strength * ∫ (p : Space), lo_shift (cellOf ‖p‖) * squares.factor 1 (0, √2 • p, y) = ∑ n ∈ range (lo_order + 1), (∑ n₁ ∈ range (lo_order + 1), ∑ n₀ ∈ range (lo_order + 1), radial n₀ 0 0 * (lo_strength * ∫ (p : Space), lo_shift (cellOf ‖p‖) * profile n₁ 0 (‖√2 • p‖ ^ 2)) * C 0 (n₀, 0) (n₁, 0) (n, 0)) * profile n 0 (‖y‖ ^ 2)
  have second := integral_radial_mul_eq (u := fun r => series lo_order lo_mean (r ^ 2)) hop
    (decays_series ..) (-y)
  --> second : ∫ (p : Space), series lo_order lo_mean (‖p‖ ^ 2) * squares.hop (0, p, -y) = ∑ n ∈ range (lo_order + 1), (∑ n₁ ∈ range (lo_order + 1), ∑ n₀ ∈ range (lo_order + 1), (radial n₀ 0 0 * ∫ (p : Space), series lo_order lo_mean (‖p‖ ^ 2) * profile n₁ 0 (‖p‖ ^ 2)) * C 1 (n₀, 0) (n₁, 0) (n, 0)) * profile n 0 (‖-y‖ ^ 2)
  simp only [← H.lo_source_eq] at first
  --> first : … = ∑ x ∈ range (lo_order + 1), (∑ x_1 ∈ range (lo_order + 1), ∑ x_2 ∈ range (lo_order + 1), radial x_2 0 0 * lo_source 0 x_1 * C 0 (x_2, 0) (x_1, 0) (x, 0)) * profile x 0 (‖y‖ ^ 2)
  refine (congrArg₂ (fun a b : ℝ => 2 * (a + b)) first second).trans ?_
  simp +contextual only [integral_series_mul, norm_neg]
  --> ⊢ 2 * (∑ x ∈ range (lo_order + 1), (∑ x_1 ∈ range (lo_order + 1), ∑ x_2 ∈ range (lo_order + 1), radial x_2 0 0 * lo_source 0 x_1 * C 0 (x_2, 0) (x_1, 0) (x, 0)) * profile x 0 (‖y‖ ^ 2) + ∑ x ∈ range (lo_order + 1), (∑ x_1 ∈ range (lo_order + 1), ∑ x_2 ∈ range (lo_order + 1), radial x_2 0 0 * lo_mean x_1 * C 1 (x_2, 0) (x_1, 0) (x, 0)) * profile x 0 (‖y‖ ^ 2)) = …
  rw [← sum_add_distrib, mul_sum]
  --> ⊢ ∑ i ∈ range (lo_order + 1), 2 * ((∑ x ∈ range (lo_order + 1), ∑ x_1 ∈ range (lo_order + 1), radial x_1 0 0 * lo_source 0 x * C 0 (x_1, 0) (x, 0) (i, 0)) * profile i 0 (‖y‖ ^ 2) + (∑ x ∈ range (lo_order + 1), ∑ x_1 ∈ range (lo_order + 1), radial x_1 0 0 * lo_mean x * C 1 (x_1, 0) (x, 0) (i, 0)) * profile i 0 (‖y‖ ^ 2)) = …
  refine sum_congr rfl fun n _ => ?_
  --> n : ℕ;  x✝ : n ∈ range (lo_order + 1)
  --> ⊢ 2 * ((∑ x ∈ range (lo_order + 1), ∑ x_1 ∈ range (lo_order + 1), radial x_1 0 0 * lo_source 0 x * C 0 (x_1, 0) (x, 0) (n, 0)) * profile n 0 (‖y‖ ^ 2) + (∑ x ∈ range (lo_order + 1), ∑ x_1 ∈ range (lo_order + 1), radial x_1 0 0 * lo_mean x * C 1 (x_1, 0) (x, 0) (n, 0)) * profile n 0 (‖y‖ ^ 2)) = fieldCoeff C n * profile n 0 (‖y‖ ^ 2)
  rw [fieldCoeff, fieldSum, sum_range_succ _ 1, sum_range_one, show lo_source 1 = lo_mean from rfl]
  --> ⊢ … = 2 * (∑ n₁ ∈ range (lo_order + 1), ∑ n₀ ∈ range (lo_order + 1), radial n₀ 0 0 * lo_source 0 n₁ * C 0 (n₀, 0) (n₁, 0) (n, 0) + ∑ n₁ ∈ range (lo_order + 1), ∑ n₀ ∈ range (lo_order + 1), radial n₀ 0 0 * lo_mean n₁ * C 1 (n₀, 0) (n₁, 0) (n, 0)) * profile n 0 (‖y‖ ^ 2)
  ring

/-- **The mean field is close to its series.** -/
theorem IsSampled.meanField_le (H : IsSampled) (passes : ∀ t < 3, (coefficient 1 t).Passes 0) :
    L2NormLE (fun x => squares.meanField x - series lo_top lo_field (‖x‖ ^ 2)) fieldError := by
  have rotated : ∀ t < 2,
      IsRotated 0 (coefficient 1 t) (if t = 0 then squares.factor 1 else squares.hop)
    | 0, _ => (H.isRotated (c := 1) (by decide)).1
    | 1, _ => (H.isRotated (c := 1) (by decide)).2.1
  --> rotated : ∀ t < 2, IsRotated 0 (coefficient 1 t) (if t = 0 then squares.factor 1 else squares.hop)
  choose! C hC near using fun t ht => (rotated t ht).euclideanLE H.toIsLaidOut (passes t (by omega))
  --> C : ℕ → Coeffs
  --> hC : ∀ t < 2, Expands lo_order (if t = 0 then squares.factor 1 else squares.hop) (C t)
  --> near : ∀ t < 2, EuclideanLE IsLabel (fun i => C t i.1 i.2.1 i.2.2 - lo_value ((coefficient 1 t).get i)) (lo_kernel_error 0)
  have zero (n) (hn : n > lo_order) : fieldCoeff C n = 0 :=
    mul_eq_zero_of_right _ <| sum_eq_zero fun t ht => sum_eq_zero fun _ _ => sum_eq_zero fun _ _ =>
      mul_eq_zero_of_right _ ((hC t (mem_range.1 ht)).eq_zero (by omega))
  simp only [H.meanField_eq (hC 0 two_pos) (hC 1 one_lt_two),
    series_sub (N := lo_top) (by grind) zero]
  -- By Parseval's identity, we compare one coefficient at a time.
  --> ⊢ L2NormLE (fun x => series lo_top (fun i => fieldCoeff C i - lo_field i) (‖x‖ ^ 2)) fieldError
  refine ⟨decays_series .., sqrt_le_sqrt ?_⟩
  --> ⊢ ∫ (x : Space), … x ^ 2 ≤ ∑ n ∈ range (lo_top + 1), ((fieldSum fun t n₁ n₀ => |lo_radial n₀ 0 0 * lo_source t n₁| * lo_kernel_error 0) + |(fieldSum fun t n₁ n₀ => lo_radial n₀ 0 0 * lo_source t n₁ * if n₀ + n₁ + n ≤ lo_order then lo_value (coefficient 1 t n₀ 0 n₁ 0 n 0) else 0) - lo_field n|) ^ 2
  rw [integral_series_sq, lo_radial_eq]
  --> ⊢ ∑ i ∈ range (lo_top + 1), (fieldCoeff C i - lo_field i) ^ 2 ≤ ∑ n ∈ range (lo_top + 1), ((fieldSum fun t n₁ n₀ => |radial n₀ 0 0 * lo_source t n₁| * lo_kernel_error 0) + |(fieldSum fun t n₁ n₀ => radial n₀ 0 0 * lo_source t n₁ * …) - lo_field n|) ^ 2
  refine sum_le_sum fun n _ => sq_le_sq.2 (le_trans ?_ (le_abs_self _))
  --> n : ℕ;  x✝ : n ∈ range (lo_top + 1)  ⊢ |fieldCoeff C n - lo_field n| ≤ … + …
  refine (abs_sub_le ..).trans (add_le_add_left (abs_fieldSum_sub_le fun t ht n₁ n₀ => ?_) _)
  --> t : ℕ;  ht : t < 2;  n₁ n₀ : ℕ  ⊢ |C t (n₀, 0) (n₁, 0) (n, 0) - …| ≤ lo_kernel_error 0
  split_ifs with fits
  --> fits : n₀ + n₁ + n ≤ lo_order
  --> ⊢ |C t (n₀, 0) (n₁, 0) (n, 0) - lo_value (coefficient 1 t n₀ 0 n₁ 0 n 0)| ≤ lo_kernel_error 0
  · exact (near t ht).abs_le (i := ((n₀, 0), (n₁, 0), n, 0)) (by grind)
  --> fits : ¬n₀ + n₁ + n ≤ lo_order  ⊢ |C t (n₀, 0) (n₁, 0) (n, 0) - 0| ≤ lo_kernel_error 0
  · rw [(hC t ht).eq_zero (by omega), sub_zero, abs_zero]
    --> ⊢ 0 ≤ lo_kernel_error 0
    exact (near t ht).nonneg

end Jellium.Parquet

end

end Jellium.Lower.Parquet.Field

section Jellium.Lower.Parquet.Verdict

/-!
# The checker's long program

To free its memory, the checker keeps all its large tables inside one function, `lo_verdict`. So
Lean has no names for them, and we have defined them again. Here we walk through the function, and
replace each table by ours.

The tactic `name_tables` takes the function's local definitions in their order. It replaces each by
the given term, which must unfold to the same, or by its own value if the term is `_`.
-/

open Finset Numerics Real Jellium.Oscillator
open scoped Shortcuts

noncomputable section

namespace Jellium.Parquet

/-- What the program verifies, for the tail of a channel (`leg = 0`) or for the self-energy. -/
structure Verdict (leg c : ℕ) : Prop where
  /-- The three kernels are valid, and have small masses. -/
  kernels : ∀ t < 3, (coefficient c t).Passes leg
  /-- The channel of charge also tests the series for the mean field. -/
  field : c = 1 → fieldError ≤ lo_field_error
  /-- The claims pass at every node, for some layout of the columns. -/
  passes : ∀ j < lo_nodes + 1, ∃ start owner,
    let N : Node := ⟨leg, c, j, coefficient c, start, owner⟩
    N.IsModerate ∧ if leg = 0 then N.TailPasses else N.EnergyPasses

theorem lo_lanes_pos : 0 < lo_lanes := by decide

/-- The checker runs a faster copy of the program. -/
theorem lo_fast_verdict_eq : lo_fast_verdict = lo_verdict := by same_program

/-- The program computes what we think it does. -/
theorem Verdict.of_eq (H : HasWeight) {c : ℕ} (h : lo_fast_verdict c = 1) :
    Verdict (c / 3) c := by
  have test {P : Prop} {_ : Decidable P} (h : (if P then 1 else 0) = 1) : P := by simpa using h
  have forget {table : ℕ → ℕ} {rest} (h : Speed.Let _ ℕ table rest = 1) : ∃ T, rest T = 1 := ⟨_, h⟩
  rw [lo_fast_verdict_eq, frozen% lo_verdict node] at h
  beta_reduce at h
  -- the two rotations, and the kernels that they give
  iterate 26 name_tables _ at h
  name_tables coefficient c, _, _, stacked 11 fun t x => (coefficient c t).get (kernelLabel x),
    _, _, _, _, _, _ at h
  obtain ⟨norms, field, h⟩ := test h
  --> norms : ∀ t < 3, (∀ i < lo_size 11, stacked 11 (fun t x => (coefficient c t).get (kernelLabel x)) (t * lo_size 11 + i) < lo_invalid) ∧ (fun t => lo_root 68719476736 (∑ i ∈ range (lo_size 11), lo_square (lo_discount (lo_slot 11 i) * 68719476736) (stacked 11 (fun t x => (coefficient c t).get (kernelLabel x)) (t * lo_size 11 + i)))) t + lo_kernel_error (c / 3) ≤ lo_mass
  --> field : c ≠ 1 ∨ √(∑ n ∈ range (lo_top + 1), (2 * ∑ t ∈ range 2, ∑ n1 ∈ range (lo_order + 1), ∑ n0 ∈ range (lo_order + 1), |lo_radial n0 0 0 * lo_source t n1| * lo_kernel_error 0 + |(fun n => 2 * ∑ t ∈ range 2, ∑ n1 ∈ range (lo_order + 1), ∑ n0 ∈ range (lo_order + 1), lo_radial n0 0 0 * lo_source t n1 * if n0 + n1 + n ≤ lo_order then lo_value (coefficient c t n0 0 n1 0 n 0) else 0) n - lo_field n|) ^ 2) ≤ lo_field_error
  refine ⟨?_, fun charge => ?_, fun j hj => ?_⟩
  --> ⊢ ∀ t < 3, (coefficient c t).Passes (c / 3)
  · simpa +contextual only [stacked_eq, mem_range.1] using! norms
  --> charge : c = 1  ⊢ fieldError ≤ lo_field_error
  · exact (field.neg_resolve_left charge).trans_eq' (by subst charge; rfl)
  --> j : ℕ;  hj : j < lo_nodes + 1
  --> ⊢ ∃ start owner, let N := { leg := c / 3, c := c, j := j, kernel := coefficient c, start := start, owner := owner }; N.IsModerate ∧ if c / 3 = 0 then N.TailPasses else N.EnergyPasses
  replace h := (h _ (j.mod_lt lo_lanes_pos) j hj).neg_resolve_left rfl
  beta_reduce at h
  -- We needn't know how the columns are laid out.
  iterate 6 name_tables _ at h
  obtain ⟨start, h⟩ := forget h
  --> start : ℕ → ℕ
  name_tables _ at h
  obtain ⟨owner, h⟩ := forget h
  --> owner : ℕ → ℕ
  refine ⟨start, owner, ?_⟩
  --> ⊢ let N := { leg := c / 3, c := c, j := j, kernel := coefficient c, start := start, owner := owner }; N.IsModerate ∧ if c / 3 = 0 then N.TailPasses else N.EnergyPasses
  intro N
  -- the weight at one node, and its kernels
  --> N : Node  ⊢ N.IsModerate ∧ if c / 3 = 0 then N.TailPasses else N.EnergyPasses
  name_tables _, raised (filled 15 (angular N.leg j)), _, _, _, _, _, raised (filled 14 N.gram),
    _, _, _, _ at h
  name_tables _, _, stacked 12 N.line, fun t m n₁ l₁ n₂ l₂ => N.entry t m (n₁, l₁) (n₂, l₂), _,
    N.neglect, N.error at h
  -- their products
  name_tables _, N.factor, _, _, _, _, _, quickDot (filled 14 N.gram) N.factor, raised N.weighted,
    _, _, _, _, quickDot N.weighted N.factor,
    fun t m n₁ l₁ n₂ l₂ => N.square t m (n₁, l₁) (n₂, l₂) at h
  name_tables N.columnSize, _, N.weighingError, _, _, _, _, N.slightError at h
  -- the claims
  name_tables _, filled 17 N.tail, _, _, _, _, _, _,
    fun sign => atPoint (lo_limit c 3 j) N.tail sign (lo_spins c), _, _ at h
  obtain ⟨columns, traces, neglected, passes⟩ := test h
  --> columns : ∀ q < lo_size 13, N.columnSize q < 128 * lo_one ∧ ∀ s < lo_stretches ((fun q => have x := lo_slot 13 q; lo_below (lo_h x) ((fun t degree => lo_stair c t j degree) (lo_k x) (2 * lo_u x + lo_v x))) q), owner (start q + s) = q
  --> traces : ∀ t < 2, (fun t => ∑ m ∈ range (lo_order + 1), ∑ k ∈ range (lo_below m (lo_top + 1)), lo_abs ((fun t m k => (fun t m n₁ l₁ n₂ l₂ => N.square t m (n₁, l₁) (n₂, l₂)) t m (lo_n m k) (lo_l m k) (lo_n m k) (lo_l m k)) t m k)) t < 128 * lo_one
  --> neglected : ∀ t < 3 - c / 3, N.neglect t < 100
  refine ⟨⟨⟨H, columns⟩, traces, neglected⟩, ?_⟩
  --> ⊢ if c / 3 = 0 then N.TailPasses else N.EnergyPasses
  obtain zero | one := eq_or_ne (c / 3) 0
  --> zero : c / 3 = 0
  · rw [ite_eq_left zero] at passes ⊢
    --> ⊢ N.TailPasses
    have := test passes
    exact this
  --> one : c / 3 ≠ 0
  · rw [ite_eq_right one] at passes ⊢
    --> ⊢ N.EnergyPasses
    have := test passes
    exact this

end Jellium.Parquet

end

end Jellium.Lower.Parquet.Verdict

section Jellium.Lower.Cusp.Angles

/-!
# The mean of a Gaussian on a sphere

A Gaussian covers only a small part of a large sphere. So when we integrate it against a radial
function, its mean over the directions is a much better bound than its maximum.

The result is `integral_mul_gaussian_le`. We use it for a Gaussian in the total momentum of a fast
pair, in `Cusp.Checks.envelope_le`.
-/

open MeasureTheory Real Jellium.Math
open scoped RealInnerProductSpace Shortcuts

namespace Jellium.Cusp

variable {γ r x : ℝ}

/-- An upper bound on the mean of `exp (-γ ‖x‖ ^ 2)` over a sphere of radius `r`, whose centre is at
the distance `s` from the origin. -/
noncomputable def sphereMean (γ s r : ℝ) : ℝ := exp (-γ * (r - s) ^ 2) / max 1 (4 * γ * s * r)

/-- A decaying exponential is at most `1`, and has at most the integral `1 / x`. -/
theorem integral_exp_le (pos : 0 ≤ x) : ∫ t in -1..1, exp (-x * t - x) ≤ 2 / max 1 (2 * x) := by
  rw [le_div_iff₀ (by positivity)]
  --> ⊢ (∫ (t : ℝ) in -1..1, rexp (-x * t - x)) * max 1 (2 * x) ≤ 2
  obtain same | same := max_choice 1 (2 * x) <;> rw [same]
  --> same : max 1 (2 * x) = 1  ⊢ (∫ (t : ℝ) in -1..1, rexp (-x * t - x)) * 1 ≤ 2
  · grw [intervalIntegral.integral_mono_on (g := fun _ => 1) (by simp)
      (Continuous.intervalIntegrable (by fun_prop) ..) (by simp)
      fun t ht => exp_le_one_iff.2 (by nlinarith [ht.1])]
    --> ⊢ (∫ (u : ℝ) in -1..1, 1) * 1 ≤ 2
    norm_num
  --> same : max 1 (2 * x) = 2 * x  ⊢ (∫ (t : ℝ) in -1..1, rexp (-x * t - x)) * (2 * x) ≤ 2
  · have value := intervalIntegral.mul_integral_comp_mul_sub (a := -1) (b := 1) (f := exp) (-x) x
    --> value : -x * ∫ (x_1 : ℝ) in -1..1, rexp (-x * x_1 - x) = ∫ (x : ℝ) in -x * -1 - x..-x * 1 - x, rexp x
    rw [integral_exp, neg_mul_neg, mul_one x, sub_self, exp_zero] at value
    --> value : -x * ∫ (x_1 : ℝ) in -1..1, rexp (-x * x_1 - x) = rexp (-x * 1 - x) - 1
    linarith [exp_pos (-x * 1 - x)]

/-- `sphereMean` is an upper bound. On the sphere, the Gaussian is an exponential of the cosine,
which is uniformly distributed. -/
theorem integral_sphereMean_sub (hγ : 0 ≤ γ) (hr : 0 ≤ r) (b : Space) :
    0 ≤ ∫ ω, sphereMean γ ‖b‖ r - exp (-γ * ‖b + r • ω‖ ^ 2) ∂sphereMeasure := by
  obtain rfl | ne := eq_or_ne b 0
  --> ⊢ 0 ≤ ∫ (ω : Space), sphereMean γ ‖0‖ r - rexp (-γ * ‖0 + r • ω‖ ^ 2) ∂sphereMeasure
  · exact integral_nonneg_of_ae (ae_sphere.mono fun ω unit => by simp [sphereMean, norm_smul, unit])
  --> ne : b ≠ 0
  let x := 2 * γ * ‖b‖ * r
  let f (t : ℝ) := sphereMean γ ‖b‖ r - exp (-γ * (r - ‖b‖) ^ 2) * exp (-x * t - x)
  have uniform := integral_comp_inner (n := ‖b‖⁻¹ • b) (f := (f ·)) (by fun_prop)
    (by simp [norm_smul, ne])
  --> uniform : ∫ (ω : Space), ↑(f ⟪‖b‖⁻¹ • b, ω⟫) ∂sphereMeasure = 2 * ↑π * ∫ (t : ℝ) in -1..1, ↑(f t)
  rw [integral_complex_ofReal, intervalIntegral.integral_ofReal] at uniform
  --> uniform : ↑(∫ (x : Space), f ⟪‖b‖⁻¹ • b, x⟫ ∂sphereMeasure) = 2 * ↑π * ↑(∫ (x : ℝ) in -1..1, f x)
  norm_cast at uniform
  --> uniform : ∫ (x : Space), f ⟪‖b‖⁻¹ • b, x⟫ ∂sphereMeasure = 2 * π * ∫ (x : ℝ) in ↑(Int.negSucc 0)..1, f x
  refine (uniform.symm.trans (integral_congr_ae (ae_sphere.mono fun ω unit => ?_))).le.trans' ?_
  --> ω : Space;  unit : ‖ω‖ = 1
  --> ⊢ (fun x => f ⟪‖b‖⁻¹ • b, x⟫) ω = sphereMean γ ‖b‖ r - rexp (-γ * ‖b + r • ω‖ ^ 2)
  · simp only [f, x, ← exp_add, norm_add_sq_real, norm_smul_of_nonneg hr, unit, inner_smul_right,
      real_inner_smul_left]
    --> ⊢ sphereMean γ ‖b‖ r - rexp (-γ * (r - ‖b‖) ^ 2 + (-(2 * γ * ‖b‖ * r) * (‖b‖⁻¹ * ⟪b, ω⟫) - 2 * γ * ‖b‖ * r)) = sphereMean γ ‖b‖ r - rexp (-γ * (‖b‖ ^ 2 + 2 * (r * ⟪b, ω⟫) + (r * 1) ^ 2))
    congr 2
    --> ⊢ -γ * (r - ‖b‖) ^ 2 + … = -γ * …
    field
  --> ⊢ 0 ≤ 2 * π * ∫ (x : ℝ) in ↑(Int.negSucc 0)..1, f x
  · push_cast
    --> ⊢ 0 ≤ 2 * π * ∫ (x : ℝ) in -1..1, f x
    grw [intervalIntegral.integral_sub (by simp) (Continuous.intervalIntegrable (by fun_prop) ..),
      intervalIntegral.integral_const_mul, integral_exp_le (by positivity),
      intervalIntegral.integral_const, sphereMean, show 2 * x = 4 * γ * ‖b‖ * r by ring]
    --> ⊢ 0 ≤ 2 * π * ((1 - -1) • (rexp (-γ * (r - ‖b‖) ^ 2) / max 1 (4 * γ * ‖b‖ * r)) - rexp (-γ * (r - ‖b‖) ^ 2) * (2 / max 1 (4 * γ * ‖b‖ * r)))
    exact le_of_eq (by ring)

/-- To bound the integral of `f` against a Gaussian, we may replace `f` on each sphere by an upper
bound `v`, and the Gaussian by `sphereMean`. -/
theorem integral_mul_gaussian_le {f g : Space → ℝ} (hγ : 0 ≤ γ) (b : Space) (hg : HasIntegral g x)
    (le : ∀ r ≥ 0, ∃ v ≥ 0, ∀ k, ‖k‖ = r → f k ≤ v ∧ v * sphereMean γ ‖b‖ r ≤ g k) :
    ∫ k, f k * exp (-γ * ‖b + k‖ ^ 2) ≤ x := by
  choose! v pos low high using le
  --> v : ℝ → ℝ;  pos : ∀ r ≥ 0, v r ≥ 0;  low : ∀ r ≥ 0, ∀ (k : Space), ‖k‖ = r → f k ≤ v r
  --> high : ∀ r ≥ 0, ∀ (k : Space), ‖k‖ = r → v r * sphereMean γ ‖b‖ r ≤ g k
  by_cases! hf : ¬Integrable fun k => f k * exp (-γ * ‖b + k‖ ^ 2)
  --> hf : ¬Integrable (fun k => f k * rexp (-γ * ‖b + k‖ ^ 2)) volume
  · exact (integral_undef hf).trans_le <| hg.nonneg fun k =>
      le_trans (by unfold sphereMean; /-> k : Space  ⊢ 0 ≤ v ‖k‖ * (rexp (-γ * (‖k‖ - ‖b‖) ^ 2) / max 1 (4 * γ * ‖b‖ * ‖k‖)) -/ positivity [pos _ (norm_nonneg k)])
        (high _ (norm_nonneg k) k rfl)
  --> hf : Integrable (fun k => f k * rexp (-γ * ‖b + k‖ ^ 2)) volume
  have sum := hg.sub (.of_integrable hf)
  --> sum : HasIntegral (fun x => g x - f x * rexp (-γ * ‖b + x‖ ^ 2)) (x - ∫ (x : Space), f x * rexp (-γ * ‖b + x‖ ^ 2))
  rw [← sub_nonneg, ← sum.eq, integral_spherical sum.integrable]
  --> ⊢ 0 ≤ ∫ (r : ℝ) in Set.Ioi 0, r ^ 2 • ∫ (ω : Space), g (r • ω) - f (r • ω) * rexp (-γ * ‖b + r • ω‖ ^ 2) ∂sphereMeasure
  refine setIntegral_nonneg measurableSet_Ioi fun r (hr : 0 < r) =>
    mul_nonneg (sq_nonneg r) <| (em _).elim (fun integrable => ?_) (integral_undef · |>.ge)
  --> r : ℝ;  hr : 0 < r
  --> integrable : Integrable (fun ω => g (r • ω) - f (r • ω) * rexp (-γ * ‖b + r • ω‖ ^ 2)) sphereMeasure
  --> ⊢ 0 ≤ ∫ (ω : Space), g (r • ω) - f (r • ω) * rexp (-γ * ‖b + r • ω‖ ^ 2) ∂sphereMeasure
  grw [mul_nonneg (pos r hr.le) (integral_sphereMean_sub hγ hr.le b), ← integral_const_mul]
  --> ⊢ ∫ (a : Space), v r * (sphereMean γ ‖b‖ r - rexp (-γ * ‖b + r • a‖ ^ 2)) ∂sphereMeasure ≤ …
  refine integral_mono_ae (integrable_sphere (by fun_prop)) integrable
    (ae_sphere.mono fun ω unit => ?_)
  --> ω : Space;  unit : ‖ω‖ = 1  ⊢ (fun a => …) ω ≤ (fun ω => …) ω
  have norm : ‖r • ω‖ = r := by rw [norm_smul_of_nonneg hr.le, unit, mul_one]
  dsimp only
  --> ⊢ v r * (sphereMean γ ‖b‖ r - rexp (-γ * ‖b + r • ω‖ ^ 2)) ≤ g (r • ω) - f (r • ω) * rexp (-γ * ‖b + r • ω‖ ^ 2)
  grw [low r hr.le _ norm, ← high r hr.le _ norm, mul_sub]

end Jellium.Cusp

end Jellium.Lower.Cusp.Angles

section Jellium.Lower.Cusp.Cells

/-!
# The reserve and the fast pair functions

The kinetic energy that we set aside is a sum of hinges, so it is convex up to its cap. The fast
pair functions are sums of Gaussians, which cancel at low momenta. We bound them on cells, and so
verify what Dyson's lemma needs to know about them.

## Main statements

* `Checks.isReserve`: the first ramp is a reserve.
* `Checks.cost_le`: the energy of second order.
* `Checks.envelope_le`: the second ramp bounds the distribution of the fast electrons.
-/

open Finset MeasureTheory Metric Numerics Real Jellium.Oscillator
open scoped Shortcuts

noncomputable section

namespace Jellium.Cusp

/-- The assertions of the numerics. -/
protected structure Checks : Prop where
  /-- The cells cover all momenta. -/
  grid : SumRule.IsGrid (lo_grid_order 3) (lo_grid 3) (lo_grid_last 3)
  /-- The ramps are convex up to their caps, and the first is positive. -/
  ramps : 0 < lo_ramp 0 0 ∧ ∀ t < 2, ∀ j < lo_knots, 0 ≤ lo_ramp_slope t j
  /-- The last cell is damped, and the others are in order. -/
  cells : 0 < lo_cusp_decay ∧ ∀ c < lo_grid_last 3, lo_grid 3 c ≤ lo_grid 3 (c + 1)
  /-- The slow pairs fit into the basis. -/
  order : 0 < lo_cusp_order ∧ lo_cusp_order ≤ lo_order
  /-- The parameters in the norm of the slow pairs are positive. -/
  weights : 0 < lo_cusp_rate ∧ 0 < lo_cusp_stretch ∧ 0 < lo_cusp_radius
  /-- Each term of the fast part decays fast enough, in momentum and in space. -/
  spreads : ∀ j < lo_cusp_terms, 0 < lo_cusp_spread j ∧ 0 ≤ lo_cusp_exponent j ∧
    ∀ i < lo_split_terms, 0 < lo_cusp_spread j ^ 2 + lo_split_gamma i
  /-- The pair functions leave room for the energy of second order. -/
  rows : ∀ l < lo_order + 1, psd (lo_order + 1) fun i j =>
    lo_pair_room l i j - ∑ a ∈ range (lo_pair_count l), lo_pair_row l i a * lo_pair_half l a j
  /-- The second ramp bounds the distribution of the fast electrons. -/
  envelope : ∀ c < lo_grid_cells 3,
    8 * ∑ e ∈ range (lo_grid_cells 3), lo_cusp_density c e * lo_cusp_mean c e * lo_cusp_volume e ≤
      lo_ramp 1 (lo_cusp_edge c)
  /-- A slow pair has the parity of the wave into which it scatters. -/
  parity : ∀ l < 2, ∀ n₀ < lo_slow_side, ∀ l₀ < lo_slow_side, ∀ n₂ < lo_slow_side,
    ∀ l₂ < lo_slow_side, l₂ % 2 = l % 2 ∨ lo_slow l n₀ l₀ n₂ l₂ = 0
  /-- The price covers the norms of the slow pairs. -/
  price : (5 * lo_slow_norm 0 + 21 * lo_slow_norm 1) / 2 ≤ lo_cusp_price

variable {c e l t : ℕ} {r s : ℝ} {v : ℕ → ℝ} {k : Space}

@[fun_prop] theorem continuous_ramp (t : ℕ) : Continuous (lo_ramp t) := by unfold lo_ramp; /-> ⊢ Continuous fun k => min (∑ j ∈ range lo_knots, lo_ramp_slope t j * max (k - lo_knot j) 0) (lo_ramp_cap t) -/ fun_prop

/-- A lower bound on the mean reserve of two electrons with the relative momentum `r`. It has half
the cap, because one of them may be at rest. -/
def pairRamp (r : ℝ) : ℝ := min (lo_ramp 0 r) (lo_ramp_cap 0 / 2)

/-- What multiplies the solid harmonic in a fast pair function. -/
def fastPart (l : ℕ) (r : ℝ) : ℝ :=
  ∑ j ∈ range lo_cusp_terms, lo_cusp_term l j * exp (-(1 / (2 * lo_cusp_spread j ^ 2)) * r ^ 2)

theorem fastPart_mul (l : ℕ) (m : ℤ) (k : Space) : fastPart l ‖k‖ * harmonic l m k =
    ∑ j ∈ range lo_cusp_terms, lo_cusp_shape l j * orbital 0 l m ((√2 / lo_cusp_spread j) • k) := by
  refine (sum_mul ..).trans (sum_congr rfl fun j _ => ?_)
  --> j : ℕ;  x✝ : j ∈ range lo_cusp_terms
  --> ⊢ lo_cusp_term l j * rexp (-(1 / (2 * lo_cusp_spread j ^ 2)) * ‖k‖ ^ 2) * Oscillator.harmonic l m k = …
  simp only [lo_cusp_term, show lo_norm 0 l = √(radialNorm 0 l) from rfl, orbital, harmonic_smul,
    profile_eq, monicLaguerre_zero, gauss, lo_gauss, norm_smul, mul_pow, norm_eq_abs, sq_abs,
    div_pow _ _ 2, sq_sqrt zero_le_two, neg_zero, zero_div, exp_zero]
  --> ⊢ lo_cusp_shape l j * (√2 / lo_cusp_spread j) ^ l * (1 / √(√(2 * π) ^ 3) / √(radialNorm 0 l)) * … * Oscillator.harmonic l m k = lo_cusp_shape l j * (1 / √(radialNorm 0 l) * (rexp (-(2 / lo_cusp_spread j ^ 2 * ‖k‖ ^ 2) / 4) / √(√(2 * π) ^ 3)) * ((√2 / lo_cusp_spread j) ^ l * Oscillator.harmonic l m k))
  ring_nf

/-- The momentum `r` lies in the cell `c`. -/
structure Within (c : ℕ) (r : ℝ) : Prop where
  lt : c < lo_grid_cells 3
  left : lo_cusp_edge c ≤ r
  right : c < lo_grid_last 3 → r ≤ lo_cusp_edge (c + 1)

theorem Within.distance_mem (hc : Within c r) (he : Within e s) :
    0 ≤ lo_cusp_distance c e ∧ lo_cusp_distance c e ≤ max (s - r) 0 := by
  have := hc.right
  --> this : c < lo_grid_last 3 → r ≤ lo_cusp_edge (c + 1)
  grind [lo_cusp_distance, he.left]

/-- The indicator of a finite cell, or a Gaussian for the last. -/
def cellShape (c : ℕ) : Space → ℝ :=
  if c < lo_grid_last 3 then
    (closedBall 0 (lo_cusp_edge (c + 1)) \ ball 0 (lo_cusp_edge c)).indicator 1
  else fun k => exp (-lo_cusp_decay * ‖k‖ ^ 2)

/-- A function with these values on the cells. -/
def onCells (v : ℕ → ℝ) (k : Space) : ℝ := ∑ c ∈ range (lo_grid_cells 3), v c * cellShape c k

/-- The factor `4 x / (x + y) ^ 2` falls with `y`. As a function of `x` it peaks at `x = y`, and
falls from there on. -/
theorem share_le {own other x y : ℝ} (pos : 0 < own) (hx : 0 < x) (hy : own ≤ y) (le : own ≤ other)
    (h : other = own ∨ other ≤ x) : 4 * x / (x + y) ^ 2 ≤ lo_cusp_share own other := by
  have := pos.trans_le le
  --> this : 0 < other
  have key : 0 ≤ (x - other) * (other * x - own * own) := by
    obtain rfl | h := h
    --> pos : 0 < other;  hy : other ≤ y;  le : other ≤ other
    --> ⊢ 0 ≤ (x - other) * (other * x - other * other)
    · linarith [mul_nonneg pos.le (sq_nonneg (x - other))]
    --> h : other ≤ x
    · exact mul_nonneg (sub_nonneg.2 h) (sub_nonneg.2 (mul_le_mul le (le.trans h) pos.le this.le))
  grw [← hy, lo_cusp_share, div_le_div_iff₀ (by positivity) (by positivity)]
  --> ⊢ 4 * x * (other + own) ^ 2 ≤ 4 * other * (x + own) ^ 2
  linarith

namespace Checks

variable (h : Cusp.Checks)
include h

/-! ### The ramps -/

theorem monotone_ramp (t : ℕ) (ht : t < 2 := by decide) : Monotone (lo_ramp t) := fun _ _ le => by
  --> ⊢ lo_ramp t x✝¹ ≤ lo_ramp t x✝
  unfold lo_ramp
  --> ⊢ min (∑ j ∈ range lo_knots, lo_ramp_slope t j * max (x✝¹ - lo_knot j) 0) (lo_ramp_cap t) ≤ min (∑ j ∈ range lo_knots, lo_ramp_slope t j * max (x✝ - lo_knot j) 0) (lo_ramp_cap t)
  gcongr with j hj
  --> j : ℕ;  hj : j ∈ range lo_knots  ⊢ 0 ≤ lo_ramp_slope t j
  exact h.ramps.2 t ht j (mem_range.1 hj)

theorem isMultiplier_ramp (ht : t < 2) : IsMultiplier fun k : Space => lo_ramp t ‖k‖ :=
  ⟨by fun_prop, _, fun k => abs_le_max_abs_abs (h.monotone_ramp t ht (norm_nonneg k)) inf_le_right⟩

theorem monotone_pairRamp : Monotone pairRamp := (h.monotone_ramp 0).min monotone_const

theorem ramp_pos (hr : 0 ≤ r) : 0 < lo_ramp 0 r ∧ 0 < pairRamp r :=
  have pos := h.ramps.1.trans_le (h.monotone_ramp 0 two_pos hr)
  ⟨pos, lt_min pos (half_pos (lt_min_iff.1 pos).2)⟩

/-- The ramps of two electrons cover the ramp of their relative momentum. -/
theorem isReserve : IsReserve (lo_ramp 0) pairRamp := by
  have pos (k : Space) := h.ramp_pos (norm_nonneg k)
  --> pos : ∀ (k : Space), 0 < lo_ramp 0 ‖k‖ ∧ 0 < pairRamp ‖k‖
  refine ⟨h.isMultiplier_ramp two_pos, ⟨by unfold pairRamp; fun_prop, (pairRamp 0)⁻¹, fun k => ?_⟩,
    pos, fun a b => ?_⟩
  --> k : Space  ⊢ |(pairRamp ‖k‖)⁻¹| ≤ (pairRamp 0)⁻¹
  · rw [abs_inv, abs_of_pos (pos k).2]
    --> ⊢ (pairRamp ‖k‖)⁻¹ ≤ (pairRamp 0)⁻¹
    exact inv_anti₀ (h.ramp_pos le_rfl).2 (h.monotone_pairRamp (norm_nonneg k))
  --> a b : Space  ⊢ 2 * pairRamp ‖2⁻¹ • (a - b)‖ ≤ lo_ramp 0 ‖a‖ + lo_ramp 0 ‖b‖
  have triangle : 2 * ‖(2⁻¹ : ℝ) • (a - b)‖ ≤ ‖a‖ + ‖b‖ := by
    simpa [norm_smul] using norm_sub_le a b
  have cap {x y z c : ℝ} : 0 < min y c → 0 < min z c → 2 * x ≤ y + z →
      2 * min (min x c) (c / 2) ≤ min y c + min z c := by grind
  refine cap (pos a).1 (pos b).1 ?_
  --> ⊢ 2 * ∑ j ∈ range lo_knots, lo_ramp_slope 0 j * max (‖2⁻¹ • (a - b)‖ - lo_knot j) 0 ≤ ∑ j ∈ range lo_knots, lo_ramp_slope 0 j * max (‖a‖ - lo_knot j) 0 + ∑ j ∈ range lo_knots, lo_ramp_slope 0 j * max (‖b‖ - lo_knot j) 0
  simp only [mul_sum, ← sum_add_distrib, ← mul_add, mul_left_comm (2 : ℝ)]
  --> ⊢ ∑ x ∈ range lo_knots, lo_ramp_slope 0 x * (2 * max (‖2⁻¹ • (a - b)‖ - lo_knot x) 0) ≤ ∑ x ∈ range lo_knots, lo_ramp_slope 0 x * (max (‖a‖ - lo_knot x) 0 + max (‖b‖ - lo_knot x) 0)
  refine sum_le_sum fun j hj =>
    mul_le_mul_of_nonneg_left ?_ (h.ramps.2 0 two_pos j (mem_range.1 hj))
  --> j : ℕ;  hj : j ∈ range lo_knots
  --> ⊢ 2 * max (‖2⁻¹ • (a - b)‖ - lo_knot j) 0 ≤ max (‖a‖ - lo_knot j) 0 + max (‖b‖ - lo_knot j) 0
  grw [← max_add_add_le_max_add_max, mul_max_of_nonneg _ _ zero_le_two]
  --> ⊢ max (2 * (‖2⁻¹ • (a - b)‖ - lo_knot j)) (2 * 0) ≤ max (‖a‖ - lo_knot j + (‖b‖ - lo_knot j)) (0 + 0)
  exact max_le_max (by linarith) (by simp)

/-! ### Integrals over the cells -/

theorem fade_le (r : ℝ) : exp (-lo_cusp_decay * r ^ 2) ≤ 1 := by simp [h.cells.1, sq_nonneg]

/-- Every radius lies in a cell, where a Taylor model bounds the fast part. -/
theorem exists_within (hr : 0 ≤ r) :
    ∃ c, Within c r ∧ ∀ l < 2,
      fastPart l r ^ 2 * r ^ (2 * l) ≤ lo_cusp_height l c * exp (-lo_cusp_decay * r ^ 2) := by
  obtain ⟨c, hc, θ, hθ, H⟩ := SumRule.exists_cell h.grid (sq_nonneg r)
  --> c : ℕ;  hc : c < lo_grid_last 3 + 1;  θ : ℝ;  hθ : θ ∈ Set.Icc 0 1
  --> H : SumRule.InCell (lo_grid_order 3) (lo_grid 3) (lo_grid_last 3) c θ (r ^ 2)
  have within : Within c r := by
    refine ⟨hc, (sqrt_le_left hr).2 ?_, fun _ => le_sqrt_of_sq_le ?_⟩ <;>
      obtain ⟨rfl, -, le⟩ | ⟨width, ⟨_, _⟩, eq⟩ := H.2.2 <;> nlinarith
  refine ⟨c, within, fun l hl => ?_⟩
  -- The Taylor model of the cell bounds all but a Gaussian factor.
  --> l : ℕ;  hl : l < 2
  obtain ⟨u, small, -, eq⟩ := SumRule.Encloses.exists_eq_sum (hθ := hθ) <|
    .sum (p := fun j => lo_model 3 c (lo_cusp_exponent j) (lo_cusp_term l j) 0)
      fun j : Fin lo_cusp_terms => H.exp (h.spreads j j.2).2.1
  --> u : ℕ → ℝ;  small : ∀ (i : ℕ), |u i| ≤ 1
  --> eq : ∑ i, lo_cusp_term l ↑i * rexp (-lo_cusp_exponent ↑i * r ^ 2) = ∑ i, (∑ i_1 ∈ range lo_cusp_terms, lo_model 3 c (lo_cusp_exponent i_1) (lo_cusp_term l i_1) 0 ↑i) * u ↑i
  have factor : fastPart l r =
      (∑ j : Fin lo_cusp_terms, lo_cusp_term l j * exp (-lo_cusp_exponent j * r ^ 2)) *
        exp (-lo_cusp_decay * r ^ 2) := by
    simp only [fastPart, sum_range, sum_mul, mul_assoc, ← exp_add, lo_cusp_exponent]
    --> ⊢ ∑ i, lo_cusp_term l ↑i * rexp (-(1 / (2 * lo_cusp_spread ↑i ^ 2)) * r ^ 2) = ∑ x, lo_cusp_term l ↑x * rexp (-(1 / (2 * lo_cusp_spread ↑x ^ 2) - lo_cusp_decay) * r ^ 2 + -lo_cusp_decay * r ^ 2)
    exact sum_congr rfl fun _ _ => by ring_nf
  rw [factor, mul_pow, mul_assoc, sq (exp _), mul_right_comm (exp _), ← mul_assoc, lo_cusp_height,
    ← sq_abs, eq]
  gcongr ?_ ^ 2 * ?_ * _
  --> ⊢ |∑ i, (∑ i_1 ∈ range lo_cusp_terms, lo_model 3 c (lo_cusp_exponent i_1) (lo_cusp_term l i_1) 0 ↑i) * u ↑i| ≤ ∑ k ∈ range (lo_model_length 3 + 1), |∑ j ∈ range lo_cusp_terms, lo_model 3 c (lo_cusp_exponent j) (lo_cusp_term l j) 0 k|
  · grw [abs_sum_le_sum_abs, sum_range (n := _ + 1)]
    --> ⊢ ∑ i, |…| ≤ ∑ i, |∑ j ∈ range lo_cusp_terms, lo_model 3 c (lo_cusp_exponent j) (lo_cusp_term l j) 0 ↑i|
    exact sum_le_sum fun i _ => by grw [abs_mul, small, mul_one]
  -- For the p wave, half of that Gaussian tames `r ^ 2` in the last, infinite cell.
  --> ⊢ rexp (-lo_cusp_decay * r ^ 2) * r ^ (2 * l) ≤ (if c < lo_grid_last 3 then lo_cusp_edge (c + 1) ^ 2 else 1 / lo_cusp_decay) ^ l
  interval_cases l
  --> hl : 0 < 2
  --> eq : ∑ i, lo_cusp_term 0 ↑i * rexp (-lo_cusp_exponent ↑i * r ^ 2) = ∑ i, (∑ i_1 ∈ range lo_cusp_terms, lo_model 3 c (lo_cusp_exponent i_1) (lo_cusp_term 0 i_1) 0 ↑i) * u ↑i
  --> factor : fastPart 0 r = (∑ j, lo_cusp_term 0 ↑j * rexp (-lo_cusp_exponent ↑j * r ^ 2)) * rexp (-lo_cusp_decay * r ^ 2)
  --> ⊢ rexp (-lo_cusp_decay * r ^ 2) * r ^ (2 * 0) ≤ … ^ 0
  · simpa using h.fade_le r
  --> hl : 1 < 2
  --> eq : ∑ i, lo_cusp_term 1 ↑i * rexp (-lo_cusp_exponent ↑i * r ^ 2) = ∑ i, (∑ i_1 ∈ range lo_cusp_terms, lo_model 3 c (lo_cusp_exponent i_1) (lo_cusp_term 1 i_1) 0 ↑i) * u ↑i
  --> factor : fastPart 1 r = (∑ j, lo_cusp_term 1 ↑j * rexp (-lo_cusp_exponent ↑j * r ^ 2)) * rexp (-lo_cusp_decay * r ^ 2)
  --> ⊢ rexp (-lo_cusp_decay * r ^ 2) * r ^ (2 * 1) ≤ … ^ 1
  split_ifs with finite
  --> finite : c < lo_grid_last 3
  --> ⊢ rexp (-lo_cusp_decay * r ^ 2) * r ^ (2 * 1) ≤ (lo_cusp_edge (c + 1) ^ 2) ^ 1
  · grw [h.fade_le, within.right finite, one_mul, pow_one]
  --> finite : ¬c < lo_grid_last 3  ⊢ rexp (-lo_cusp_decay * r ^ 2) * r ^ (2 * 1) ≤ (1 / lo_cusp_decay) ^ 1
  · rw [pow_one, neg_mul, exp_neg, inv_mul_eq_div, div_le_div_iff₀ (exp_pos _) h.cells.1]
    --> ⊢ r ^ (2 * 1) * lo_cusp_decay ≤ 1 * rexp (lo_cusp_decay * r ^ 2)
    grw [← add_one_le_exp]
    --> ⊢ r ^ (2 * 1) * lo_cusp_decay ≤ 1 * (lo_cusp_decay * r ^ 2 + 1)
    simp [mul_comm]

/-- Each cell has a finite volume, since the last one is damped by a Gaussian. -/
theorem decays_cellShape (c : ℕ) :
    Decays (cellShape c) ∧ ∫ k, cellShape c k = lo_cusp_volume c := by
  unfold cellShape lo_cusp_volume
  split_ifs with finite
  --> finite : c < lo_grid_last 3
  --> ⊢ Decays ((closedBall 0 (lo_cusp_edge (c + 1)) \ ball 0 (lo_cusp_edge c)).indicator 1) ∧ ∫ (k : Space), (closedBall 0 (lo_cusp_edge (c + 1)) \ ball 0 (lo_cusp_edge c)).indicator 1 k = 4 * π / 3 * (lo_cusp_edge (c + 1) ^ 3 - lo_cusp_edge c ^ 3)
  · refine ⟨⟨measurable_one.indicator (measurableSet_closedBall.diff measurableSet_ball),
      _, 1, one_pos, fun k =>
        abs_le_exp_of_support (C := 1) (L := lo_cusp_edge (c + 1)) ?_ (by simp +contextual)⟩, ?_⟩
    --> k : Space  ⊢ |(closedBall 0 (lo_cusp_edge (c + 1)) \ ball 0 (lo_cusp_edge c)).indicator 1 k| ≤ 1
    · exact (norm_indicator_le_norm_self (1 : Space → ℝ) k).trans norm_one.le
    --> ⊢ ∫ (k : Space), (closedBall 0 (lo_cusp_edge (c + 1)) \ ball 0 (lo_cusp_edge c)).indicator 1 k = 4 * π / 3 * (lo_cusp_edge (c + 1) ^ 3 - lo_cusp_edge c ^ 3)
    have le : lo_cusp_edge c ≤ lo_cusp_edge (c + 1) := sqrt_le_sqrt (h.cells.2 c finite)
    rw [integral_indicator_one (measurableSet_closedBall.diff measurableSet_ball),
      measureReal_sdiff
        (by grw [le, ball_subset_closedBall]) measurableSet_ball measure_closedBall_lt_top.ne]
    --> ⊢ volume.real (closedBall 0 (lo_cusp_edge (c + 1))) - volume.real (ball 0 (lo_cusp_edge c)) = …
    simp [Measure.real, lo_cusp_edge, ENNReal.toReal_ofReal (show 0 ≤ π * 4 / 3 by positivity)]
    --> ⊢ √(lo_grid 3 (c + 1)) ^ 3 * (π * 4 / 3) - √(lo_grid 3 c) ^ 3 * (π * 4 / 3) = 4 * π / 3 * (√(lo_grid 3 (c + 1)) ^ 3 - √(lo_grid 3 c) ^ 3)
    ring
  --> finite : ¬c < lo_grid_last 3
  --> ⊢ (Decays fun k => rexp (-lo_cusp_decay * ‖k‖ ^ 2)) ∧ ∫ (k : Space), (fun k => rexp (-lo_cusp_decay * ‖k‖ ^ 2)) k = √(π / lo_cusp_decay) ^ 3
  · refine ⟨.gaussian h.cells.1, ?_⟩
    --> ⊢ ∫ (k : Space), (fun k => rexp (-lo_cusp_decay * ‖k‖ ^ 2)) k = √(π / lo_cusp_decay) ^ 3
    rw [GaussianFourier.integral_rexp_neg_mul_sq_norm h.cells.1,
      rpow_div_two_eq_sqrt _ (div_pos pi_pos h.cells.1).le]
    --> ⊢ √(π / lo_cusp_decay) ^ ↑(Module.finrank ℝ Space) = √(π / lo_cusp_decay) ^ 3
    simp

theorem hasIntegral_onCells (v : ℕ → ℝ) :
    HasIntegral (onCells v) (∑ c ∈ range (lo_grid_cells 3), v c * lo_cusp_volume c) :=
  .sum fun c _ => .const_mul ⟨(h.decays_cellShape c).1.integrable, (h.decays_cellShape c).2⟩ _

theorem le_onCells (hv : ∀ c < lo_grid_cells 3, 0 ≤ v c) (hc : Within c ‖k‖) :
    v c * exp (-lo_cusp_decay * ‖k‖ ^ 2) ≤ onCells v k := by
  refine (mul_le_mul_of_nonneg_left ?_ (hv c hc.lt)).trans (single_le_sum
    (fun e he => mul_nonneg (hv e (mem_range.1 he)) (?_ : 0 ≤ cellShape e k)) (mem_range.2 hc.lt))
  --> ⊢ rexp (-lo_cusp_decay * ‖k‖ ^ 2) ≤ cellShape c k
  all_goals unfold cellShape; split_ifs with finite
  --> finite : c < lo_grid_last 3
  --> ⊢ rexp (-lo_cusp_decay * ‖k‖ ^ 2) ≤ (closedBall 0 (lo_cusp_edge (c + 1)) \ ball 0 (lo_cusp_edge c)).indicator 1 k
  exacts [by simpa [hc.left, hc.right finite] using h.fade_le ‖k‖, le_rfl,
    Set.indicator_nonneg (by simp) k, exp_nonneg _]

theorem height_nonneg (l c : ℕ) : 0 ≤ lo_cusp_height l c := by
  unfold lo_cusp_height
  --> ⊢ 0 ≤ (∑ k ∈ range (lo_model_length 3 + 1), |∑ j ∈ range lo_cusp_terms, lo_model 3 c (lo_cusp_exponent j) (lo_cusp_term l j) 0 k|) ^ 2 * (if c < lo_grid_last 3 then lo_cusp_edge (c + 1) ^ 2 else 1 / lo_cusp_decay) ^ l
  positivity [h.cells.1]

/-- The checker bounds the cost of the fast part of a pair function. -/
theorem cost_le (hl : l < 2) :
    ∫ k : Space, fastPart l ‖k‖ ^ 2 / pairRamp ‖k‖ * ‖k‖ ^ (2 * l) ≤ lo_cusp_cost l := by
  have pos (c) : 0 < pairRamp (lo_cusp_edge c) := (h.ramp_pos (sqrt_nonneg _)).2
  refine le_of_abs_le ((h.hasIntegral_onCells _).abs_integral_le fun k => ?_)
  --> k : Space
  --> ⊢ |…| ≤ onCells (fun c => lo_cusp_height l c / min (lo_ramp 0 (lo_cusp_edge c)) (lo_ramp_cap 0 / 2)) k
  obtain ⟨c, within, le⟩ := h.exists_within (norm_nonneg k)
  --> c : ℕ;  within : Within c ‖k‖
  --> le : ∀ l < 2, fastPart l ‖k‖ ^ 2 * ‖k‖ ^ (2 * l) ≤ lo_cusp_height l c * rexp (-lo_cusp_decay * ‖k‖ ^ 2)
  refine le_trans ?_ (h.le_onCells (fun c _ => div_nonneg (h.height_nonneg l c) (pos c).le) within)
  --> ⊢ … ≤ … * rexp (-lo_cusp_decay * ‖k‖ ^ 2)
  have := pos c
  --> this : 0 < pairRamp (lo_cusp_edge c)
  have := h.height_nonneg l c
  --> this : 0 ≤ lo_cusp_height l c
  grw [abs_of_nonneg (by positivity [(h.isReserve.pos k).2]), ← h.monotone_pairRamp within.left,
    div_mul_eq_mul_div, le l hl, div_mul_eq_mul_div, pairRamp]

/-- The electron `b` that doesn't pay can be slow only if the total momentum is large. So the second
ramp bounds its distribution. -/
theorem envelope_le (b : Space) :
    ∫ a, 4 * lo_ramp 0 ‖a‖ / (lo_ramp 0 ‖a‖ + lo_ramp 0 ‖b‖) ^ 2 *
      exp (-lo_cusp_rate * ‖a + b‖ ^ 2) ^ 2 *
      ∑ l ∈ range 2, waveDensity l (fastPart l) ‖(2⁻¹ : ℝ) • (a - b)‖ ≤ lo_ramp 1 ‖b‖ := by
  obtain ⟨c, hc, -⟩ := h.exists_within (norm_nonneg b)
  --> c : ℕ;  hc : Within c ‖b‖
  have rate := h.weights.1
  --> rate : 0 < lo_cusp_rate
  have edge (c) : 0 ≤ lo_cusp_edge c := sqrt_nonneg _
  have share (e) : 0 ≤ lo_cusp_share (lo_ramp 0 (lo_cusp_edge c))
      (lo_ramp 0 (lo_cusp_edge c + 2 * lo_cusp_distance c e)) :=
    div_nonneg (mul_nonneg zero_le_four (h.ramp_pos (by grind [lo_cusp_distance])).1.le)
      (sq_nonneg _)
  have density (e) : 0 ≤ lo_cusp_density c e :=
    mul_nonneg (share e) (sum_nonneg fun l _ => by positivity [h.height_nonneg l e])
  -- We integrate over the relative momentum `k` instead.
  have total (k : Space) : exp (-lo_cusp_rate * ‖(2 : ℝ) • k + b + b‖ ^ 2) ^ 2 =
      exp (-(8 * lo_cusp_rate) * ‖b + k‖ ^ 2) := by
    rw [show (2 : ℝ) • k + b + b = (2 : ℝ) • (b + k) by module, norm_smul, norm_ofNat,
      ← exp_nat_mul]
    --> ⊢ rexp (↑2 * (-lo_cusp_rate * (2 * ‖b + k‖) ^ 2)) = rexp (-(8 * lo_cusp_rate) * ‖b + k‖ ^ 2)
    ring_nf
  grw [← h.monotone_ramp 1 one_lt_two hc.left, ← h.envelope c hc.lt,
    ← integral_add_right_eq_self _ b, show (8 : ℝ) = 2 ^ 3 by norm_num, ← div_le_iff₀' (by simp),
    ← integral_smul_space _ zero_le_two]
  --> ⊢ ∫ (x : Space), 4 * lo_ramp 0 ‖2 • x + b‖ / (lo_ramp 0 ‖2 • x + b‖ + lo_ramp 0 ‖b‖) ^ 2 * rexp (-lo_cusp_rate * ‖2 • x + b + b‖ ^ 2) ^ 2 * ∑ l ∈ range 2, waveDensity l (fastPart l) ‖2⁻¹ • (2 • x + b - b)‖ ≤ ∑ e ∈ range (lo_grid_cells 3), lo_cusp_density c e * lo_cusp_mean c e * lo_cusp_volume e
  simp only [total, add_sub_cancel_right, inv_smul_smul₀ (two_ne_zero' ℝ), mul_right_comm _ (exp _)]
  --> ⊢ ∫ (x : Space), (… * ∑ x_1 ∈ range 2, waveDensity x_1 (fastPart x_1) ‖x‖) * rexp (-(8 * lo_cusp_rate) * ‖b + x‖ ^ 2) ≤ …
  refine integral_mul_gaussian_le (by positivity) b (h.hasIntegral_onCells _) fun r hr => ?_
  --> r : ℝ;  hr : r ≥ 0
  --> ⊢ ∃ v ≥ 0, ∀ (k : Space), ‖k‖ = r → 4 * lo_ramp 0 ‖2 • k + b‖ / (lo_ramp 0 ‖2 • k + b‖ + lo_ramp 0 ‖b‖) ^ 2 * ∑ x ∈ range 2, waveDensity x (fastPart x) ‖k‖ ≤ v ∧ v * sphereMean (8 * lo_cusp_rate) ‖b‖ r ≤ onCells (fun e => …) k
  obtain ⟨e, he, height⟩ := h.exists_within hr
  --> e : ℕ;  he : Within e r
  --> height : ∀ l < 2, fastPart l r ^ 2 * r ^ (2 * l) ≤ lo_cusp_height l e * rexp (-lo_cusp_decay * r ^ 2)
  obtain ⟨nonneg, up⟩ := hc.distance_mem he
  --> nonneg : 0 ≤ lo_cusp_distance c e;  up : lo_cusp_distance c e ≤ max (r - ‖b‖) 0
  have := density e
  --> this : 0 ≤ lo_cusp_density c e
  refine ⟨lo_cusp_density c e * exp (-lo_cusp_decay * r ^ 2), by positivity, ?_⟩
  --> ⊢ ∀ (k : Space), ‖k‖ = r → … ≤ lo_cusp_density c e * rexp (-lo_cusp_decay * r ^ 2) ∧ lo_cusp_density c e * rexp (-lo_cusp_decay * r ^ 2) * sphereMean (8 * lo_cusp_rate) ‖b‖ r ≤ …
  rintro k rfl
  --> k : Space;  hr : ‖k‖ ≥ 0;  he : Within e ‖k‖
  --> height : ∀ l < 2, fastPart l ‖k‖ ^ 2 * ‖k‖ ^ (2 * l) ≤ lo_cusp_height l e * rexp (-lo_cusp_decay * ‖k‖ ^ 2)
  --> up : lo_cusp_distance c e ≤ max (‖k‖ - ‖b‖) 0
  --> ⊢ … ≤ lo_cusp_density c e * rexp (-lo_cusp_decay * ‖k‖ ^ 2) ∧ lo_cusp_density c e * rexp (-lo_cusp_decay * ‖k‖ ^ 2) * sphereMean (8 * lo_cusp_rate) ‖b‖ ‖k‖ ≤ …
  constructor
  -- If `‖k‖` exceeds `‖b‖`, then the electron that pays is faster still.
  --> ⊢ 4 * lo_ramp 0 ‖2 • k + b‖ / (lo_ramp 0 ‖2 • k + b‖ + lo_ramp 0 ‖b‖) ^ 2 * ∑ x ∈ range 2, waveDensity x (fastPart x) ‖k‖ ≤ lo_cusp_density c e * rexp (-lo_cusp_decay * ‖k‖ ^ 2)
  · have fast : 2 * ‖k‖ ≤ ‖(2 : ℝ) • k + b‖ + ‖b‖ := by
      simpa [norm_smul] using norm_sub_le ((2 : ℝ) • k + b) b
    have mono := h.monotone_ramp 0
    --> mono : Monotone (lo_ramp 0)
    simp only [lo_cusp_density, mul_assoc _ _ (exp _), sum_mul, waveDensity]
    --> ⊢ … * ∑ x ∈ range 2, (2 * ↑x + 1) * (fastPart x ‖k‖ ^ 2 * ‖k‖ ^ (2 * x)) ≤ lo_cusp_share (lo_ramp 0 (lo_cusp_edge c)) (lo_ramp 0 (lo_cusp_edge c + 2 * lo_cusp_distance c e)) * ∑ x ∈ range 2, (2 * ↑x + 1) * (lo_cusp_height x e * rexp (-lo_cusp_decay * ‖k‖ ^ 2))
    refine mul_le_mul (share_le (h.ramp_pos (edge c)).1 (h.isReserve.pos _).1 (mono hc.left)
        (mono (by linarith)) ?_)
      (sum_le_sum fun l hl => ?_) (by positivity) (share e)
    --> ⊢ lo_ramp 0 … = lo_ramp 0 (lo_cusp_edge c) ∨ lo_ramp 0 (lo_cusp_edge c + 2 * lo_cusp_distance c e) ≤ lo_ramp 0 ‖2 • k + b‖
    · exact nonneg.eq_or_lt.imp (by simp [← ·]) fun _ => mono (by grind [hc.left])
    --> l : ℕ;  hl : l ∈ range 2
    --> ⊢ (2 * ↑l + 1) * (fastPart l ‖k‖ ^ 2 * ‖k‖ ^ (2 * l)) ≤ (2 * ↑l + 1) * (lo_cusp_height l e * rexp (-lo_cusp_decay * ‖k‖ ^ 2))
    · grw [height l (mem_range.1 hl)]
  -- If they differ, then the total momentum is large.
  --> ⊢ lo_cusp_density c e * rexp (-lo_cusp_decay * ‖k‖ ^ 2) * sphereMean (8 * lo_cusp_rate) ‖b‖ ‖k‖ ≤ onCells (fun e => lo_cusp_density c e * lo_cusp_mean c e) k
  grw [← h.le_onCells (fun e _ => by unfold lo_cusp_mean; positivity [density e]) he,
    mul_right_comm, sphereMean, lo_cusp_mean, neg_mul, neg_mul (8 * _), ← sq_abs (_ - _)]
  --> ⊢ lo_cusp_density c e * (rexp (-(8 * lo_cusp_rate * |‖k‖ - ‖b‖| ^ 2)) / max 1 (4 * (8 * lo_cusp_rate) * ‖b‖ * ‖k‖)) * rexp (-lo_cusp_decay * ‖k‖ ^ 2) ≤ lo_cusp_density c e * (rexp (-(8 * lo_cusp_rate * max (lo_cusp_distance c e) (lo_cusp_distance e c) ^ 2)) / max 1 (4 * (8 * lo_cusp_rate) * lo_cusp_edge c * lo_cusp_edge e)) * rexp (-lo_cusp_decay * ‖k‖ ^ 2)
  have := edge c
  --> this : 0 ≤ lo_cusp_edge c
  have := edge e
  --> this : 0 ≤ lo_cusp_edge e
  gcongr
  --> ⊢ max (lo_cusp_distance c e) (lo_cusp_distance e c) ≤ |‖k‖ - ‖b‖|
  exacts [by grind [he.distance_mem hc], hc.left, he.left]

end Checks

end Jellium.Cusp

end

end Jellium.Lower.Cusp.Cells

section Jellium.Lower.Cusp.Rows

/-!
# The pair square with a cusp

Each row of the pair square is a combination of orbitals, and for `l < 2` also of dilated orbitals
without nodes. In space these differ from the plain ones only by a Gaussian, so one formula gives
all their overlaps. The rows are a little shorter than orthonormal ones, and the room that this
leaves is just what Dyson's lemma will take.

A *row* is one of the pair functions `φ`, and its *partner* is the function `Z` with which it forms
the term `(2 |φ⟩ - |Z⟩) ⟨Z|` of the square. The result is `Checks.isPairSquare`.
-/

open Finset MeasureTheory Numerics Real Jellium.Oscillator Jellium.Potential
open scoped RealInnerProductSpace Shortcuts

noncomputable section

namespace Jellium.Cusp

variable {l l' n a b : ℕ} {m : ℤ}

/-- The Fourier transform of an orbital that is dilated by `σ`. One formula covers our two cases: a
plain orbital, and a wide one without nodes. -/
theorem hat_dilated {σ χ : ℝ} (pos : 0 < σ) (plain : n = 0 ∨ σ = 1) (l : ℕ) (m : ℤ) (r : Space) :
    hat (fun k => (χ * orbital n l m ((√2 / σ) • k) : ℝ)) r =
      (χ * √(2 * π) ^ 3 * σ ^ (l + 3) * (exp (-(σ ^ 2 - 1) * ‖r‖ ^ 2 / 2) * relative n l m r)) •
        .I ^ l := by
  have dilate : exp (-(σ ^ 2 - 1) * ‖r‖ ^ 2 / 2) * relative n l m r =
      relative n l m (σ • r) / σ ^ l := by
    obtain rfl | rfl := plain
    --> ⊢ rexp (-(σ ^ 2 - 1) * ‖r‖ ^ 2 / 2) * relative 0 l m r = relative 0 l m (σ • r) / σ ^ l
    · rw [exp_mul_relative (by simp [pos])]
      --> ⊢ ∑ k ∈ range (0 + 1), dilation l 0 k * (σ ^ 2 - 1) ^ (0 - k) / (1 + (σ ^ 2 - 1)) ^ 0 / √(1 + (σ ^ 2 - 1)) ^ l * relative k l m (√(1 + (σ ^ 2 - 1)) • r) = relative 0 l m (σ • r) / σ ^ l
      simp [dilation, pos.le, (sqrt_pos.2 (radialNorm_pos 0 l)).ne', inv_mul_eq_div]
    --> pos : 0 < 1  ⊢ rexp (-(1 ^ 2 - 1) * ‖r‖ ^ 2 / 2) * relative n l m r = relative n l m (1 • r) / 1 ^ l
    · simp
  have h := Measure.integral_comp_inv_smul_of_nonneg volume
    (fun p => χ * (fourierWave (σ • r) p * orbital n l m (√2 • p))) pos.le
  --> h : ∫ (x : Space), ↑χ * (fourierWave (σ • r) (σ⁻¹ • x) * ↑(orbital n l m (√2 • σ⁻¹ • x))) = σ ^ Module.finrank ℝ Space • ∫ (x : Space), ↑χ * (fourierWave (σ • r) x * ↑(orbital n l m (√2 • x)))
  rw [integral_const_mul _ fun p => fourierWave _ p * _, ← hat, hat_orbital] at h
  --> h : … = σ ^ Module.finrank ℝ Space • (↑χ * (Complex.I ^ l * ↑(√(2 * π) ^ 3 * relative n l m (σ • r))))
  refine .trans (integral_congr_ae (.of_forall fun p => ?_)) (h.trans ?_)
  --> p : Space
  --> ⊢ (fun x => fourierWave r x * … x) p = ↑χ * (fourierWave (σ • r) (σ⁻¹ • p) * ↑(orbital n l m (√2 • σ⁻¹ • p)))
  · simp [fourierWave, real_inner_smul_left, inner_smul_right, smul_smul, div_eq_mul_inv, pos.ne',
      mul_left_comm]
  --> ⊢ σ ^ Module.finrank ℝ Space • (↑χ * (Complex.I ^ l * ↑(√(2 * π) ^ 3 * relative n l m (σ • r)))) = …
  · have : (σ : ℂ) ≠ 0 := mod_cast pos.ne'
    rw [dilate]
    --> ⊢ … = (χ * √(2 * π) ^ 3 * σ ^ (l + 3) * (relative n l m (σ • r) / σ ^ l)) • Complex.I ^ l
    simp [pow_add, field]

/-- The term `b` of the row `i`. -/
def rowTerm (l : ℕ) (m : ℤ) (i b : ℕ) (k : Space) : ℝ :=
  lo_pair_row l i b * orbital (lo_pair_nodes b) l m ((√2 / lo_pair_spread b) • k)

/-- A row of the pair square consists of orbitals, and a multiple of the fast part. -/
theorem sum_rowTerm {i : ℕ} (hi : i ∈ range (lo_order + 1)) (k : Space) :
    ∑ b ∈ range (lo_pair_count l), rowTerm l m i b k =
      ∑ n ∈ range (i + 1), lo_chi l i n * orbital n l m (√2 • k) +
        fastPart l ‖k‖ * harmonic l m k * lo_cusp_mixing l i := by
  rw [lo_pair_count, sum_range_add, fastPart_mul, sum_mul]
  --> ⊢ ∑ x ∈ range (lo_order + 1), rowTerm l m i x k + ∑ x ∈ range (if l < 2 then lo_cusp_terms else 0), rowTerm l m i (lo_order + 1 + x) k = … + ∑ i_1 ∈ range lo_cusp_terms, lo_cusp_shape l i_1 * orbital 0 l m ((√2 / lo_cusp_spread i_1) • k) * lo_cusp_mixing l i
  unfold rowTerm lo_pair_row lo_pair_nodes lo_pair_spread
  congr 1
  --> ⊢ ∑ x ∈ range (lo_order + 1), (if x ≤ lo_order then if x ≤ i then lo_chi l i x else 0 else lo_cusp_mixing l i * lo_cusp_shape l (x - (lo_order + 1))) * orbital (if x ≤ lo_order then x else 0) l m ((√2 / if x ≤ lo_order then 1 else lo_cusp_spread (x - (lo_order + 1))) • k) = …
  · refine (sum_subset_zero_on_sdiff (by grind) (by grind) fun n hn => ?_).symm
    --> n : ℕ;  hn : n ∈ range (i + 1)
    --> ⊢ … = (if n ≤ lo_order then if n ≤ i then lo_chi l i n else 0 else lo_cusp_mixing l i * lo_cusp_shape l (n - (lo_order + 1))) * orbital (if n ≤ lo_order then n else 0) l m ((√2 / if n ≤ lo_order then 1 else lo_cusp_spread (n - (lo_order + 1))) • k)
    simp [show n ≤ i by grind, show n ≤ lo_order by grind]
  --> ⊢ ∑ x ∈ …, (if lo_order + 1 + x ≤ lo_order then if lo_order + 1 + x ≤ i then lo_chi l i (lo_order + 1 + x) else 0 else lo_cusp_mixing l i * lo_cusp_shape l (lo_order + 1 + x - (lo_order + 1))) * orbital (if lo_order + 1 + x ≤ lo_order then lo_order + 1 + x else 0) l m ((√2 / if lo_order + 1 + x ≤ lo_order then 1 else lo_cusp_spread (lo_order + 1 + x - (lo_order + 1))) • k) = …
  split_ifs with h
  --> h : l < 2  ⊢ ∑ x ∈ range lo_cusp_terms, … = …
  · exact sum_congr rfl fun j _ => by simp [show ¬lo_order + 1 + j ≤ lo_order by omega]; /-> j : ℕ;  x✝ : j ∈ range lo_cusp_terms  ⊢ lo_cusp_mixing l i * lo_cusp_shape l j * orbital 0 l m ((√2 / lo_cusp_spread j) • k) = lo_cusp_shape l j * orbital 0 l m ((√2 / lo_cusp_spread j) • k) * lo_cusp_mixing l i -/ ring
  --> h : ¬l < 2  ⊢ ∑ x ∈ range 0, … = …
  · simp [lo_cusp_mixing, h]

/-- The partner of the fast pair function, if the rows have the partners `Z`. -/
def slowPart (Z : ℕ → ℤ → ℕ → Space × Space → ℝ) (l : ℕ) (m : ℤ) (k : Space × Space) : ℝ :=
  ∑ i ∈ range (lo_order + 1), lo_cusp_mixing l i * Z l m i k

namespace Checks

variable (h : Cusp.Checks) (potential : Potential.Checks)
include h potential

theorem spread_pos (hb : b < lo_pair_count l) :
    0 < lo_pair_spread b ∧ (lo_pair_nodes b = 0 ∨ lo_pair_spread b = 1) ∧
    ∀ j < lo_split_terms, 0 < lo_pair_spread b ^ 2 + lo_split_gamma j := by
  unfold lo_pair_spread lo_pair_nodes
  --> ⊢ (0 < if b ≤ lo_order then 1 else lo_cusp_spread (b - (lo_order + 1))) ∧ ((if b ≤ lo_order then b else 0) = 0 ∨ (if b ≤ lo_order then 1 else lo_cusp_spread (b - (lo_order + 1))) = 1) ∧ ∀ j < lo_split_terms, 0 < (if b ≤ lo_order then 1 else lo_cusp_spread (b - (lo_order + 1))) ^ 2 + lo_split_gamma j
  split_ifs
  --> h✝ : b ≤ lo_order  ⊢ 0 < 1 ∧ (b = 0 ∨ 1 = 1) ∧ ∀ j < lo_split_terms, 0 < 1 ^ 2 + lo_split_gamma j
  · simpa using (potential.ranges.2.2.2.2 · · |>.2)
  --> h✝ : ¬b ≤ lo_order
  --> ⊢ 0 < lo_cusp_spread (b - (lo_order + 1)) ∧ (0 = 0 ∨ lo_cusp_spread (b - (lo_order + 1)) = 1) ∧ ∀ j < lo_split_terms, 0 < lo_cusp_spread (b - (lo_order + 1)) ^ 2 + lo_split_gamma j
  · simpa using (h.spreads (b - (lo_order + 1)) (by grind [lo_pair_count])).imp_right (·.2)

/-- The overlap of two terms in position space, with the weight `reciprocal`. Their dilations only
change the exponents of its Gaussians. -/
theorem hasIntegral_rowTerm (hm : m.natAbs ≤ l) (ha : a < lo_pair_count l)
    (hb : b < lo_pair_count l') (m' : ℤ) (i j : ℕ) :
    HasIntegral (fun r => reciprocal r * ⟪hat (rowTerm l m i a ·) r, hat (rowTerm l' m' j b ·) r⟫)
      ((2 * π) ^ 3 * if l = l' ∧ m = m' then
        lo_pair_row l i a * (lo_pair_row l j b * lo_pair_gram l a b) else 0) := by
  obtain ⟨pos, plain, wide⟩ := h.spread_pos potential ha
  --> pos : 0 < lo_pair_spread a;  plain : lo_pair_nodes a = 0 ∨ lo_pair_spread a = 1
  --> wide : ∀ j < lo_split_terms, 0 < lo_pair_spread a ^ 2 + lo_split_gamma j
  obtain ⟨pos', plain', wide'⟩ := h.spread_pos potential hb
  --> pos' : 0 < lo_pair_spread b;  plain' : lo_pair_nodes b = 0 ∨ lo_pair_spread b = 1
  --> wide' : ∀ j < lo_split_terms, 0 < lo_pair_spread b ^ 2 + lo_split_gamma j
  let γ (j) := lo_split_gamma j + ((lo_pair_spread a ^ 2 + lo_pair_spread b ^ 2) / 2 - 1)
  have moments : lo_pair_moment a b = fun p q =>
      ∑ j ∈ range lo_split_terms, lo_momentum * lo_unit * lo_split_m j * moment (γ j) p q :=
    funext₂ fun p q => ite_eq_right_iff.2 fun le => by
      --> p q : ℕ;  le : max a b ≤ lo_order
      --> ⊢ lo_split_moment p q = ∑ j ∈ range lo_split_terms, lo_momentum * lo_unit * lo_split_m j * ((fun j => lo_split_gamma j + ((lo_pair_spread a ^ 2 + lo_pair_spread b ^ 2) / 2 - 1)) j ^ q / (1 + (fun j => lo_split_gamma j + ((lo_pair_spread a ^ 2 + lo_pair_spread b ^ 2) / 2 - 1)) j) ^ p / √(2 * (1 + (fun j => lo_split_gamma j + ((lo_pair_spread a ^ 2 + lo_pair_spread b ^ 2) / 2 - 1)) j)) ^ 3)
      simp [lo_split_moment, lo_pair_spread, max_le_iff.1 le]
  refine (hasIntegral_weightMatrix_sum (l' := l') (m' := m') (γ := γ) hm
      (fun j hj => by linarith [wide j hj, wide' j hj, show γ j = _ + _ from rfl])
      (lo_momentum * lo_unit * lo_split_m ·) (lo_pair_nodes a) (lo_pair_nodes b) |>.const_mul <|
    ⟪Complex.I ^ l, .I ^ l'⟫ * (√(2 * π) ^ 2) ^ 3 * lo_pair_row l i a * lo_pair_row l' j b *
      lo_pair_spread a ^ (l + 3) * lo_pair_spread b ^ (l' + 3)).congr (fun r => ?_) ?_
  --> r : Space
  --> ⊢ … = ⟪Complex.I ^ l, Complex.I ^ l'⟫ * (√(2 * π) ^ 2) ^ 3 * lo_pair_row l i a * lo_pair_row l' j b * lo_pair_spread a ^ (l + 3) * lo_pair_spread b ^ (l' + 3) * ((∑ j ∈ range lo_split_terms, lo_momentum * lo_unit * lo_split_m j * rexp (-γ j * ‖r‖ ^ 2)) * (relative (lo_pair_nodes a) l m r * relative (lo_pair_nodes b) l' m' r))
  · simp only [rowTerm, hat_dilated pos plain, hat_dilated pos' plain', real_inner_smul_left,
      real_inner_smul_right, reciprocal, sum_mul, mul_sum]
    refine sum_congr rfl fun j _ => ?_
    --> x✝ : j ∈ range lo_split_terms  ⊢ (long)
    rw [show -γ j * ‖r‖ ^ 2 =
        -lo_split_gamma j * ‖r‖ ^ 2 + -(lo_pair_spread a ^ 2 - 1) * ‖r‖ ^ 2 / 2 +
          -(lo_pair_spread b ^ 2 - 1) * ‖r‖ ^ 2 / 2 by ring, exp_add, exp_add]
    ring
  -- Different partial waves are orthogonal, and equal ones give the checker's Gram matrix.
  --> ⊢ … = ⟪Complex.I ^ l, Complex.I ^ l'⟫ * (√(2 * π) ^ 2) ^ 3 * lo_pair_row l i a * lo_pair_row l' j b * lo_pair_spread a ^ (l + 3) * lo_pair_spread b ^ (l' + 3) * if l = l' ∧ m = m' then weightMatrix (fun p q => ∑ j ∈ range lo_split_terms, lo_momentum * lo_unit * lo_split_m j * moment (γ j) p q) l (lo_pair_nodes a) (lo_pair_nodes b) else 0
  split_ifs with same
  --> same : l = l' ∧ m = m'  ⊢ (2 * π) ^ 3 * (lo_pair_row l i a * …) = … * …
  · obtain ⟨rfl, -⟩ := same
    --> hb : b < lo_pair_count l
    --> ⊢ … = ⟪Complex.I ^ l, Complex.I ^ l⟫ * (√(2 * π) ^ 2) ^ 3 * lo_pair_row l i a * lo_pair_row l j b * lo_pair_spread a ^ (l + 3) * lo_pair_spread b ^ (l + 3) * …
    rw [← moments, lo_pair_gram, ite_eq_left (max_lt ha hb), lo_pair_overlap, lo_split_dilation_eq,
      Potential.weightMatrix, real_inner_self_eq_norm_sq, norm_pow, Complex.norm_I,
      sq_sqrt two_pi_pos.le]
    ring
  --> same : ¬(l = l' ∧ m = m')  ⊢ (2 * π) ^ 3 * 0 = … * 0
  · simp

/-- **The pair square**, for any partners `Z`. Here `w` is its part within the basis, and the other
terms are those that Dyson's lemma will remove. -/
theorem isPairSquare {Z : ℕ → ℤ → ℕ → Space × Space → ℝ} (hZ : ∀ l m i, Decays (Z l m i))
    (cZ : ∀ l m i, Continuous (Z l m i)) {w : TwoBody}
    (eq : ∀ a b c d, a + b = c + d →
      w a b c d = ∑ l ∈ range (lo_order + 1), ∑ m ∈ helicities l, ∑ i ∈ range (lo_order + 1),
        (2 * ∑ n ∈ range (i + 1), lo_chi l i n * orbital n l m ((√2)⁻¹ • (a - b)) -
          Z l m i (a, b)) * Z l m i (c, d)) :
    IsPairSquare reciprocal fun a b c d =>
      w a b c d + (2 * ∑ l ∈ range 2, scattering l (fastPart l) (slowPart Z l) a b c d +
        ∑ l ∈ range 2, ∑ m ∈ helicities l,
          lo_cusp_cost l * (slowPart Z l m (a, b) * slowPart Z l m (c, d))) := by
  obtain ⟨B, hB⟩ : ∃ B, B = (range (lo_order + 1)).sigma helicities := ⟨_, rfl⟩
  refine isPairSquare_of_overlaps (s := B ×ˢ range (lo_order + 1))
    (S := (B ×ˢ range (lo_order + 1)).sigma fun t => range (lo_pair_count t.1.1))
    (φ := fun t => rowTerm t.1.1.1 t.1.1.2 t.1.2 t.2) (Z := fun t => Z t.1.1 t.1.2 t.2)
    (N := fun t t' => if t.1 = t'.1 then lo_pair_room t.1.1 t.2 t'.2 else 0)
    (fun t ht => ⟨((decays_orbital ..).dilate _ <|
        div_ne_zero (by simp) (h.spread_pos potential (l := t.1.1.1) (by grind)).1.ne').const_mul _,
      hZ t.1.1.1 t.1.1.2 t.1.2⟩)
    (fun _ => hZ ..) (by unfold rowTerm; fun_prop) (fun _ => cZ ..) (fun _ => cZ ..)
    (fun t ht t' ht' => h.hasIntegral_rowTerm potential (by grind) (by grind) (by grind) ..)
    (fun a b c d e => ?_) fun P f => ?_
  --> a b c d : Space;  e : a + b = c + d
  --> ⊢ … = 2 * ∑ t ∈ (B ×ˢ range (lo_order + 1)).sigma fun t => range (lo_pair_count t.1.fst), rowTerm t.fst.1.fst t.fst.1.snd t.fst.2 t.snd (2⁻¹ • (a - b)) * Z t.fst.1.fst t.fst.1.snd t.fst.2 (c, d) - ∑ i ∈ B ×ˢ range (lo_order + 1), ∑ j ∈ B ×ˢ range (lo_order + 1), (if i.1 = j.1 then lo_pair_room i.1.fst i.2 j.2 else 0) * (Z j.1.fst j.1.snd j.2 (a, b) * Z i.1.fst i.1.snd i.2 (c, d))
  all_goals simp +contextual only [formOn, sum_sigma, sum_product, mul_ite, ite_mul, mul_zero,
    zero_mul, sum_ite_irrel, sum_const_zero, sum_ite_eq, ite_true,
    show ∀ t t' : Σ _ : ℕ, ℤ, t.1 = t'.1 ∧ t.2 = t'.2 ↔ t = t' by simp [Sigma.ext_iff]]
  -- The fast parts of the rows give the scattering, and the room that they leave gives its cost.
  --> ⊢ … = 2 * ∑ x ∈ B, ∑ x_1 ∈ range (lo_order + 1), ∑ x_2 ∈ range (lo_pair_count x.fst), rowTerm x.fst x.snd x_1 x_2 (2⁻¹ • (a - b)) * Z x.fst x.snd x_1 (c, d) - ∑ x ∈ B, ∑ x_1 ∈ range (lo_order + 1), ∑ x_2 ∈ range (lo_order + 1), lo_pair_room x.fst x_1 x_2 * (Z x.fst x.snd x_2 (a, b) * Z x.fst x.snd x_1 (c, d))
  · have extend (f : ℕ → ℝ) := sum_subset (f := f)
      (range_mono (Nat.succ_le_succ (h.order.1.trans_le h.order.2)) : range 2 ⊆ _)
    --> extend : ∀ (f : ℕ → ℝ), (∀ x ∈ range lo_order.succ, x ∉ range 2 → f x = 0) → ∑ x ∈ range 2, f x = ∑ x ∈ range lo_order.succ, f x
    have zero (l) (hl : l ∉ range 2) : slowPart Z l = 0 := by
      ext
      --> x✝¹ : ℤ;  x✝ : Space × Space  ⊢ slowPart Z l x✝¹ x✝ = 0 x✝¹ x✝
      simp [slowPart, lo_cusp_mixing, mem_range.not.1 hl]
    rw [eq a b c d e, extend _ fun l _ hl => by simp [scattering, zero l hl],
      extend _ fun l _ hl => by simp [zero l hl]]
    --> ⊢ ∑ l ∈ range (lo_order + 1), ∑ m ∈ helicities l, ∑ i ∈ range (lo_order + 1), (2 * ∑ n ∈ range (i + 1), lo_chi l i n * orbital n l m ((√2)⁻¹ • (a - b)) - Z l m i (a, b)) * Z l m i (c, d) + (2 * ∑ x ∈ range lo_order.succ, scattering x (fastPart x) (slowPart Z x) a b c d + ∑ x ∈ range lo_order.succ, ∑ m ∈ helicities x, lo_cusp_cost x * (slowPart Z x m (a, b) * slowPart Z x m (c, d))) = …
    simp only [hB, sum_sigma, scattering, slowPart.eq_1 _ _ _ (c, d), ← sum_mul _ _ (Z ..)]
    simp only [mul_sum (range lo_order.succ), mul_sum (helicities _), ← sum_add_distrib,
      ← sum_sub_distrib]
    refine sum_congr rfl fun l _ => sum_congr rfl fun m _ => sum_congr rfl fun i hi => ?_
    --> l : ℕ;  x✝¹ : l ∈ range lo_order.succ;  m : ℤ;  x✝ : m ∈ helicities l;  i : ℕ
    --> hi : i ∈ range lo_order.succ
    --> ⊢ … + (2 * (fastPart l ‖2⁻¹ • (a - b)‖ * Oscillator.harmonic l m (2⁻¹ • (a - b)) * (lo_cusp_mixing l i * Z l m i (c, d))) + lo_cusp_cost l * (slowPart Z l m (a, b) * (lo_cusp_mixing l i * Z l m i (c, d)))) = 2 * ((∑ x ∈ range (lo_pair_count l), rowTerm l m i x (2⁻¹ • (a - b))) * Z l m i (c, d)) - ∑ x ∈ range (lo_order + 1), lo_pair_room l i x * (Z l m x (a, b) * Z l m i (c, d))
    have room : ∑ j ∈ range (lo_order + 1), lo_pair_room l i j * Z l m j (a, b) =
        Z l m i (a, b) - lo_cusp_cost l * lo_cusp_mixing l i * slowPart Z l m (a, b) := by
      rw [slowPart, mul_sum, ← sum_ite_eq_of_mem _ i (Z l m · (a, b)) hi, ← sum_sub_distrib]
      --> ⊢ … = ∑ x ∈ range lo_order.succ, ((if i = x then Z l m x (a, b) else 0) - lo_cusp_cost l * lo_cusp_mixing l i * (lo_cusp_mixing l x * Z l m x (a, b)))
      exact sum_congr rfl fun j _ => by grind [lo_pair_room, lo_cusp_mixing]
    simp only [← mul_assoc, ← sum_mul, room, sum_rowTerm hi, smul_smul, ← div_eq_mul_inv,
      sqrt_div_self]
    ring
  -- The checker has compared the overlaps of the rows with that room.
  --> P : Space;  f : Space → ℝ  ⊢ (long)
  · refine sum_le_sum fun t ht => sub_nonneg.1
      ((h.rows t.1 (by grind) fun i => ∫ p, f p * Z t.1 t.2 i (P + p, P - p)).trans_eq ?_)
    --> t : (_ : ℕ) × ℤ;  ht : t ∈ B  ⊢ (long)
    simp only [mul_sub, sub_mul, sum_sub_distrib, lo_pair_half, mul_sum, sum_mul]
    exact congrArg _ (sum_congr rfl fun _ _ => sum_comm)

end Checks

end Jellium.Cusp

end

end Jellium.Lower.Cusp.Rows

section Jellium.Lower.Cusp.Spatial

/-!
# The slow pairs in position space

A row of a kernel is a function of the total and the relative momentum of a pair. To see how far it
extends in space, we need its Fourier transform, and the product of that with squared distances.
Both are simple operations on the coefficients, since we use the orbitals of an oscillator.

The middle vector of the kernel only labels the rows: `middle K C Q y b m` is the coefficient of its
orbital `b`, `m`. The result is `isLocal_middle`.
-/

open Finset MeasureTheory Numerics Real Jellium.Oscillator Jellium.Parquet
open scoped RealInnerProductSpace Shortcuts

noncomputable section

namespace Jellium.Cusp

variable {K L l : ℕ} {f g : Triple → ℝ} {C D : Coeffs} {b : Subshell} {m : ℤ} {s t R : ℝ}

/-- The Jacobian of the total and the relative momentum. -/
theorem hasIntegral_pairVectors {g : Space × Space → ℝ} (h : Decays g) (hs : 0 < s) (ht : 0 < t) :
    HasIntegral (fun k => g (pairVectors s t k)) ((∫ x, g x) / (2 * s * t) ^ 3) := by
  have decays := h.comp _ (isSubstitution_pairVectors s t)
  --> decays : Decays fun x => g (pairVectors s t x)
  have root := sq_sqrt zero_le_two
  --> root : √2 ^ 2 = 2
  refine ⟨decays.integrable, ?_⟩
  --> ⊢ ∫ (x : Space × Space), g (pairVectors s t x) = (∫ (x : Space × Space), g x) / (2 * s * t) ^ 3
  rw [← integral_mix half_add_half,
    (decays.comp _ (isSubstitution_mix half_add_half)).integral_prod]
  --> ⊢ ∫ (x : Space) (y : Space), g (pairVectors s t (mix (√2)⁻¹ (√2)⁻¹ (x, y))) = …
  trans ∫ Q, ∫ y, g ((s * √2) • Q, (t * √2) • y)
  --> ⊢ … = ∫ (Q : Space) (y : Space), g ((s * √2) • Q, (t * √2) • y)
  · congr! 5 with Q y
    --> Q y : Space  ⊢ pairVectors s t (mix (√2)⁻¹ (√2)⁻¹ (Q, y)) = ((s * √2) • Q, (t * √2) • y)
    refine Prod.ext ?_ ?_ <;> dsimp [mix] <;> match_scalars <;> grind
  --> ⊢ ∫ (Q : Space) (y : Space), g ((s * √2) • Q, (t * √2) • y) = (∫ (x : Space × Space), g x) / (2 * s * t) ^ 3
  rw [integral_smul_space (fun Q => ∫ y, g (Q, (t * √2) • y)) (by positivity),
    funext fun Q => integral_smul_space (g ⟨Q, ·⟩) (by positivity), integral_div, h.integral_prod,
    div_div, ← mul_pow, show t * √2 * (s * √2) = 2 * s * t by grind]

/-! ### Operations on the coefficients -/

/-- A Gaussian in the first vector of a kernel only stretches the basis. -/
theorem expands_stretched (h : Expands K f C) (hs : 0 < s) :
    Expands K (fun x => exp (-(s ^ 2 - 1) * (s⁻¹ ^ 2 * ‖x.1‖ ^ 2) / 4) * f (s⁻¹ • x.1, x.2))
      fun a => withRadials K (fun n l => lo_stretching s l a.1 n) C a.2 := by
  refine h.radial_mul (L := 0) (d := fun x => exp (-(s ^ 2 - 1) * (s⁻¹ ^ 2 * x) / 4))
    (fun l k n lt => ?_) fun l n x => ?_
  --> l k n : ℕ;  lt : n + 0 < k  ⊢ lo_stretching s l k n = 0
  all_goals simp only [lo_stretching, Potential.lo_split_dilation_eq]
  --> ⊢ (-1) ^ (n + k) / s ^ l * (Potential.dilation l n k * (s ^ 2 - 1) ^ (n - k) / (s ^ 2) ^ n) = 0
  · simp [Potential.dilation, monicLaguerreCoeff_eq_zero l 1 (show n < k from lt)]
  --> x : ℝ
  --> ⊢ rexp (-(s ^ 2 - 1) * (s⁻¹ ^ 2 * x) / 4) * (s⁻¹ ^ l * profile n l (s⁻¹ ^ 2 * x)) = ∑ x_1 ∈ range (n + 0 + 1), (-1) ^ (n + x_1) / s ^ l * (Potential.dilation l n x_1 * (s ^ 2 - 1) ^ (n - x_1) / (s ^ 2) ^ n) * profile x_1 l x
  have key := congr((-1) ^ n / s ^ l *
    $(Potential.exp_mul_profile (γ := s ^ 2 - 1) (by simp [hs]) n l (s⁻¹ ^ 2 * x)))
  --> key : (-1) ^ n / s ^ l * (rexp (-(s ^ 2 - 1) * (s⁻¹ ^ 2 * x) / 4) * ((-1) ^ n * profile n l (s⁻¹ ^ 2 * x))) = (-1) ^ n / s ^ l * ∑ k ∈ range (n + 1), Potential.dilation l n k * (s ^ 2 - 1) ^ (n - k) / (1 + (s ^ 2 - 1)) ^ n * ((-1) ^ k * profile k l ((1 + (s ^ 2 - 1)) * (s⁻¹ ^ 2 * x)))
  rw [add_sub_cancel, show s ^ 2 * (s⁻¹ ^ 2 * x) = x by field, mul_sum] at key
  --> key : … = ∑ i ∈ range (n + 1), (-1) ^ n / s ^ l * (Potential.dilation l n i * (s ^ 2 - 1) ^ (n - i) / (s ^ 2) ^ n * ((-1) ^ i * profile i l x))
  refine .trans ?_ (key.trans (sum_congr rfl fun _ _ => by ring))
  --> ⊢ … = (-1) ^ n / s ^ l * (rexp (-(s ^ 2 - 1) * (s⁻¹ ^ 2 * x) / 4) * ((-1) ^ n * profile n l (s⁻¹ ^ 2 * x)))
  obtain sign | sign := neg_one_pow_eq_or ℝ n <;> rw [sign] <;> ring

/-- The square of the first vector changes its number of nodes by at most one. -/
theorem expands_norm_sq_mul (h : Expands K f C) :
    Expands (K + 1) (fun x => ‖x.1‖ ^ 2 * f x)
      fun a => withRadials K (fun n l => lo_squaring l a.1 n) C a.2 := by
  refine (h.radial_mul (A := lo_squaring) (d := id) (r := 1) (by grind [lo_squaring])
    fun l n x => ?_).congr (by simp) fun _ _ _ => rfl
  -- This is the recurrence of the Laguerre polynomials, with their norms.
  --> l n : ℕ;  x : ℝ
  --> ⊢ id x * (1 ^ l * profile n l (1 ^ 2 * x)) = ∑ n_1 ∈ range (n + 1 + 1), lo_squaring l n_1 n * profile n_1 l x
  have step (n) : ∃ c > 0, √(2 * (n + 1 : ℕ) * (2 * (n + 1 : ℕ) + 2 * l + 1)) = c ∧
      2 * (n + 1 : ℕ) * (2 * (n + 1 : ℕ) + 2 * l + 1) = c ^ 2 ∧
      √(radialNorm (n + 1) l) = c * √(radialNorm n l) :=
    ⟨_, by positivity, rfl, (sq_sqrt (by positivity)).symm, by
      --> ⊢ √(radialNorm (n + 1) l) = √(2 * ↑(n + 1) * (2 * ↑(n + 1) + 2 * ↑l + 1)) * √(radialNorm n l)
      rw [radialNorm_succ, sqrt_mul' _ (radialNorm_pos ..).le, Nat.cast_succ]⟩
  have down : ∑ k ∈ range n, lo_squaring l k n * profile k l x =
      2 * n * (2 * n + 2 * l + 1) *
        monicLaguerre l (-1) (n - 1) x / √(radialNorm n l) * gauss x := by
    obtain _ | n := n
    --> ⊢ ∑ k ∈ range 0, lo_squaring l k 0 * profile k l x = 2 * ↑0 * (2 * ↑0 + 2 * ↑l + 1) * monicLaguerre l (-1) (0 - 1) x / √(radialNorm 0 l) * gauss x
    · simp
    --> ⊢ ∑ k ∈ range (n + 1), lo_squaring l k (n + 1) * profile k l x = 2 * ↑(n + 1) * (2 * ↑(n + 1) + 2 * ↑l + 1) * monicLaguerre l (-1) (n + 1 - 1) x / √(radialNorm (n + 1) l) * gauss x
    obtain ⟨c, pos, root, square, norm⟩ := step n
    --> c : ℝ;  pos : c > 0;  root : √(2 * ↑(n + 1) * (2 * ↑(n + 1) + 2 * ↑l + 1)) = c
    --> square : 2 * ↑(n + 1) * (2 * ↑(n + 1) + 2 * ↑l + 1) = c ^ 2
    --> norm : √(radialNorm (n + 1) l) = c * √(radialNorm n l)
    rw [sum_range_succ, sum_eq_zero (by grind [lo_squaring]), square, norm, profile_eq,
      show lo_squaring l n (n + 1) = c by grind [lo_squaring], n.add_sub_cancel]
    --> ⊢ 0 + c * (monicLaguerre l (-1) n x / √(radialNorm n l) * gauss x) = c ^ 2 * monicLaguerre l (-1) n x / (c * √(radialNorm n l)) * gauss x
    field
  obtain ⟨c, pos, root, -, norm⟩ := step n
  --> c : ℝ;  pos : c > 0;  root : √(2 * ↑(n + 1) * (2 * ↑(n + 1) + 2 * ↑l + 1)) = c
  --> norm : √(radialNorm (n + 1) l) = c * √(radialNorm n l)
  rw [sum_range_succ, sum_range_succ, down, show lo_squaring l (n + 1) n = c by grind [lo_squaring]]
  --> ⊢ … = 2 * ↑n * (2 * ↑n + 2 * ↑l + 1) * monicLaguerre l (-1) (n - 1) x / √(radialNorm n l) * gauss x + lo_squaring l n n * profile n l x + c * profile (n + 1) l x
  simp only [lo_squaring, ite_true, profile_eq, norm, monicLaguerre_succ, one_pow, one_mul, id]
  --> ⊢ x * (monicLaguerre l (-1) n x / √(radialNorm n l) * gauss x) = … + (4 * ↑n + 2 * ↑l + 3) * (monicLaguerre l (-1) n x / √(radialNorm n l) * gauss x) + c * (((x + -1 * (4 * ↑n + 2 * ↑l + 3)) * monicLaguerre l (-1) n x - (-1) ^ 2 * (2 * ↑n * (2 * ↑n + 2 * ↑l + 1)) * monicLaguerre l (-1) (n - 1) x) / (c * √(radialNorm n l)) * gauss x)
  field

/-- The Fourier transform in the first and the last vector only changes signs. -/
def spatial (C : Coeffs) : Coeffs :=
  fun a b c => (-1) ^ (a.1 + c.1 + (a.2 + b.2 + c.2) / 2) * C a b c

theorem expands_spatial (h : Expands K f C) : Expands K (synthesis K (spatial C)) (spatial C) :=
  ⟨fun out => mul_eq_zero_of_right _ (h.eq_zero out), fun _ => rfl⟩

/-! ### A single row -/

theorem decays_middle (K : ℕ) (C : Coeffs) (b : Subshell) (m : ℤ) :
    Decays fun x : Space × Space => middle K C x.1 x.2 b m :=
  .sum _ fun _ _ => .sum _ fun _ _ => (decays_wave ..).mul_prod (decays_orbital ..)

/-- A factor that doesn't depend on the middle vector acts on each row. -/
theorem middle_eq_mul (h : Expands K f C) (h' : Expands L g D) (hK : b ∈ subshells K)
    (hL : b ∈ subshells L) (hm : m ∈ helicities b.2) {Q Q' y : Space}
    (eq : ∀ p, g (Q', p, y) = t * f (Q, p, y)) : middle L D Q' y b m = t * middle K C Q y b m := by
  rw [← integral_wave_mul_orbital (middle L D Q' y) hL hm,
    ← integral_wave_mul_orbital (middle K C Q y) hK hm]
  --> ⊢ ∫ (x : Space), wave L (middle L D Q' y) x * orbital b.1 b.2 m x = t * ∫ (x : Space), wave K (middle K C Q y) x * orbital b.1 b.2 m x
  simp only [← eq_wave_middle h, ← eq_wave_middle h', eq, mul_assoc, integral_const_mul]

/-- Parseval's identity for one row. -/
theorem sum_integral_middle_sq (h : Expands K f C) (hb : b ∈ subshells K) :
    ∑ m ∈ helicities b.2, ∫ x : Space × Space, middle K C x.1 x.2 b m ^ 2 =
      ∑ c ∈ subshells K, ∑ a ∈ subshells K, C a b c ^ 2 := by
  let D : Coeffs := fun a b' c => if b' = b then C a b' c else 0
  have row : Expands K (synthesis K D) D := ⟨fun out => by simp [D, h.eq_zero out], fun _ => rfl⟩
  rw [← (HasIntegral.sum fun m _ => (decays_middle K C b m).sq.hasIntegral).fubini.eq]
  --> ⊢ ∫ (x : Space) (y : Space), ∑ i ∈ helicities b.2, middle K C (x, y).1 (x, y).2 b i ^ 2 = …
  refine .trans ?_
    ((row.swap₁₂.integral_mul row.swap₁₂).trans (by simp +contextual [D, hb, sq, -mem_subshells]))
  --> ⊢ … = ∫ (x : Space) (y : Space) (z : Space), synthesis K D ((x, y, z).1, (x, y, z).2.2, (x, y, z).2.1) * synthesis K D ((x, y, z).1, (x, y, z).2.2, (x, y, z).2.1)
  simp only [eq_wave_middle row, integral_wave_mul_wave]
  --> ⊢ ∫ (x : Space) (y : Space), ∑ x_1 ∈ helicities b.2, middle K C x y b x_1 ^ 2 = ∫ (x : Space) (y : Space), ∑ a ∈ subshells K, ∑ m ∈ helicities a.2, middle K D x y a m * middle K D x y a m
  congr! 4
  --> x✝¹ x✝ : Space
  --> ⊢ ∑ x ∈ helicities b.2, middle K C x✝¹ x✝ b x ^ 2 = ∑ a ∈ subshells K, ∑ m ∈ helicities a.2, middle K D x✝¹ x✝ a m * middle K D x✝¹ x✝ a m
  rw [sum_eq_single_of_mem b hb fun b' _ ne => by simp [middle, wave, D, ne]]
  --> ⊢ … = ∑ m ∈ helicities b.2, middle K D x✝¹ x✝ b m * middle K D x✝¹ x✝ b m
  simp only [middle, D, ite_true, sq]

/-- Each orbital is its own Fourier transform, up to a power of `i`. For two of them, a phase makes
that power real. -/
theorem integral_cos_mul_orbitals {a c : Subshell} {j : ℕ} (even : a.2 + l + c.2 = 2 * j)
    (m m' : ℤ) (Q y : Space) :
    ∫ x : Space × Space, cos ((⟪Q, x.1⟫ + ⟪y, x.2⟫) / 2 + l * (π / 2)) *
        (orbital a.1 a.2 m x.1 * orbital c.1 c.2 m' x.2) =
      (-1) ^ (a.1 + c.1 + j) * (4 * π) ^ 3 * (orbital a.1 a.2 m Q * orbital c.1 c.2 m' y) := by
  let wave (a : Subshell) (m Q x) := orbital a.1 a.2 m x * Complex.exp (.I * ⟪(2⁻¹ : ℝ) • Q, x⟫)
  have integrable (a m Q) : Integrable (wave a m Q) :=
    (decays_orbital ..).hasIntegral.integrable.ofReal.mul_bdd
      (by fun_prop) (.of_forall fun _ => (Complex.norm_exp_I_mul_ofReal _).le)
  refine .trans (congrArg _ (funext fun x => ?_))
    ((integral_re (((integrable a m Q).mul_prod (integrable c m' y)).mul_const (.I ^ l))).trans
      ((congrArg Complex.re ?_).trans (Complex.ofReal_re _)))
  --> x : Space × Space  ⊢ … = RCLike.re (wave a m Q x.1 * wave c m' y x.2 * Complex.I ^ l)
  · rw [show Complex.I ^ l = Complex.exp (l * (π / 2 * .I)) by simp [Complex.exp_nat_mul]]
    --> ⊢ … = RCLike.re (wave a m Q x.1 * wave c m' y x.2 * Complex.exp (↑l * (↑π / 2 * Complex.I)))
    simp [wave, Complex.exp_re, Complex.exp_im, add_div, cos_add, sin_add, inner_smul_left,
      inv_mul_eq_div]
    ring
  --> ⊢ ∫ (x : Space × Space), wave a m Q x.1 * wave c m' y x.2 * Complex.I ^ l ∂volume.prod volume = ↑(… * …)
  · rw [integral_mul_const, integral_prod_mul, ← sq_sqrt (show 0 ≤ 4 * π by positivity)]
    --> ⊢ ((∫ (x : Space), wave a m Q x) * ∫ (y_1 : Space), wave c m' y y_1) * Complex.I ^ l = ↑((-1) ^ (a.1 + c.1 + j) * (√(4 * π) ^ 2) ^ 3 * …)
    simp only [wave, integral_orbital_mul_cexp, smul_inv_smul₀ (two_ne_zero' ℝ)]
    --> ⊢ Complex.I ^ a.2 * ↑((-1) ^ a.1 * √(4 * π) ^ 3 * orbital a.1 a.2 m Q) * (Complex.I ^ c.2 * ↑((-1) ^ c.1 * √(4 * π) ^ 3 * orbital c.1 c.2 m' y)) * Complex.I ^ l = …
    push_cast [pow_add, show (-1 : ℂ) ^ j = .I ^ (a.2 + l + c.2) by simp [even, pow_mul]]
    --> ⊢ Complex.I ^ a.2 * ((-1) ^ a.1 * ↑√(4 * π) ^ 3 * ↑(orbital a.1 a.2 m Q)) * (Complex.I ^ c.2 * ((-1) ^ c.1 * ↑√(4 * π) ^ 3 * ↑(orbital c.1 c.2 m' y))) * Complex.I ^ l = (-1) ^ a.1 * (-1) ^ c.1 * (Complex.I ^ a.2 * Complex.I ^ l * Complex.I ^ c.2) * (↑√(4 * π) ^ 2) ^ 3 * (↑(orbital a.1 a.2 m Q) * ↑(orbital c.1 c.2 m' y))
    ring

/-- A row is a superposition of plane waves, whose phase depends only on its parity. -/
theorem hasIntegral_cos_mul_middle (h : Expands K f C) (Q y : Space) (b : Subshell) (m : ℤ) :
    HasIntegral (fun x : Space × Space =>
        cos ((⟪Q, x.1⟫ + ⟪y, x.2⟫) / 2 + b.2 * (π / 2)) * middle K (spatial C) x.1 x.2 b m)
      ((4 * π) ^ 3 * middle K C Q y b m) := by
  simp only [middle, wave, sum_mul, mul_sum]
  refine .sum fun c _ => .sum fun m₂ _ => .sum fun a _ => .sum fun m₀ _ =>
    ((decays_orbital a.1 a.2 m₀).mul_prod (decays_orbital c.1 c.2 m₂)).cos_mul
        (fun x => (⟪Q, x.1⟫ + ⟪y, x.2⟫) / 2 + b.2 * (π / 2))
      |>.hasIntegral.const_mul (spatial C a b c * threeJ a.2 c.2 b.2 m₀ m₂ m)
      |>.congr (fun _ => by ring) ?_
  --> c : Subshell;  x✝³ : c ∈ subshells K;  m₂ : ℤ;  x✝² : m₂ ∈ helicities c.2;  a : Subshell
  --> x✝¹ : a ∈ subshells K;  m₀ : ℤ;  x✝ : m₀ ∈ helicities a.2
  --> ⊢ (4 * π) ^ 3 * (C a b c * threeJ a.2 c.2 b.2 m₀ m₂ m * orbital a.1 a.2 m₀ Q * orbital c.1 c.2 m₂ y) = spatial C a b c * threeJ a.2 c.2 b.2 m₀ m₂ m * ∫ (x : Space × Space), … * (orbital a.1 a.2 m₀ x.1 * orbital c.1 c.2 m₂ x.2)
  by_cases fits : Fits K a b c
  --> fits : Fits K a b c
  · rw [integral_cos_mul_orbitals (j := (a.2 + b.2 + c.2) / 2) (by omega), spatial]
    --> ⊢ … = (-1) ^ (a.1 + c.1 + (a.2 + b.2 + c.2) / 2) * C a b c * threeJ a.2 c.2 b.2 m₀ m₂ m * ((-1) ^ (a.1 + c.1 + (a.2 + b.2 + c.2) / 2) * (4 * π) ^ 3 * (orbital a.1 a.2 m₀ Q * orbital c.1 c.2 m₂ y))
    obtain sign | sign := neg_one_pow_eq_or ℝ (a.1 + c.1 + (a.2 + b.2 + c.2) / 2) <;>
      rw [sign] <;> ring
  --> fits : ¬Fits K a b c
  · simp [spatial, h.eq_zero fits]

/-- **The norm of a row** `z` that is even or odd. The coefficients `D` are those of its Fourier
transform times the weight, and `s` is the stretch of the total momentum. -/
theorem isLocal_middle {ν F : ℝ} (G : Gas ν F) {z : Space × Space → ℝ} (h : Expands K f C)
    (hs : 0 < s) (hR : 0 < R)
    (eq : ∀ k, z k = middle K C (s • (k.1 + k.2)) ((√2)⁻¹ • (k.1 - k.2)) b m)
    (parity : ∀ c d, z (d, c) = (-1) ^ l * z (c, d))
    (weight : ∀ x : Space × Space, middle K D x.1 x.2 b m =
      (1 + (2 * s ^ 2 * ‖x.1‖ ^ 2 + ‖x.2‖ ^ 2) / (4 * R ^ 2)) * middle K (spatial C) x.1 x.2 b m) :
    G.IsLocal z ((R / (s * √2)) ^ 3 / (16 * π) *
      ((∫ x : Space × Space, middle K (spatial C) x.1 x.2 b m ^ 2) +
        ∫ x : Space × Space, middle K D x.1 x.2 b m ^ 2)) := by
  have root := sq_sqrt zero_le_two
  -- These are the coordinates that are dual to those of the momenta.
  --> root : √2 ^ 2 = 2
  have dual {g} (h : Decays g) := hasIntegral_pairVectors h (inv_pos.2 hs) (sqrt_pos.2 two_pos)
  --> dual : ∀ {g : Space × Space → ℝ}, Decays g → HasIntegral (fun k => g (pairVectors s⁻¹ (√2) k)) ((∫ (x : Space × Space), g x) / (2 * s⁻¹ * √2) ^ 3)
  let J := (2 * s⁻¹ * √2) ^ 3 / (4 * π) ^ 3
  have plain := decays_middle K (spatial C) b m
  --> plain : Decays fun x => middle K (spatial C) x.1 x.2 b m
  have norm := ((dual plain.sq).add (dual (decays_middle K D b m).sq)).const_mul (J ^ 2)
  --> norm : HasIntegral (fun x => J ^ 2 * (middle K (spatial C) (pairVectors s⁻¹ (√2) x).1 (pairVectors s⁻¹ (√2) x).2 b m ^ 2 + middle K D (pairVectors s⁻¹ (√2) x).1 (pairVectors s⁻¹ (√2) x).2 b m ^ 2)) (J ^ 2 * ((∫ (x : Space × Space), middle K (spatial C) x.1 x.2 b m ^ 2) / (2 * s⁻¹ * √2) ^ 3 + (∫ (x : Space × Space), middle K D x.1 x.2 b m ^ 2) / (2 * s⁻¹ * √2) ^ 3))
  refine cast (congrArg _ ?_) (G.isLocal_of_parity (θ := b.2 * (π / 2))
    (((decays_middle K C b m).comp _ (isSubstitution_pairVectors s (√2)⁻¹)).congr eq)
    ((plain.comp _ (isSubstitution_pairVectors s⁻¹ √2)).const_mul J) hR (fun k => ?_) parity
    (norm.congr (fun r => ?_) rfl))
  --> ⊢ 4 * π ^ 5 * R ^ 3 * (J ^ 2 * (… / (2 * s⁻¹ * √2) ^ 3 + (∫ (x : Space × Space), middle K D x.1 x.2 b m ^ 2) / (2 * s⁻¹ * √2) ^ 3)) = (R / (s * √2)) ^ 3 / (16 * π) * ((∫ (x : Space × Space), middle K (spatial C) x.1 x.2 b m ^ 2) + …)
  · simp only [J, field]
    --> ⊢ 2 ^ 3 * √2 ^ 6 * … * 16 = ((∫ (x : Space × Space), middle K (spatial C) x.1 x.2 b m ^ 2) + ∫ (x : Space × Space), middle K D x.1 x.2 b m ^ 2) * 4 ^ 5
    grind
  -- In those coordinates, the row is the Fourier transform of its spatial version.
  --> k : Space × Space
  --> ⊢ z k = ∫ (r : Space × Space), cos (⟪k.1, r.1⟫ + ⟪k.2, r.2⟫ + ↑b.2 * (π / 2)) * (J * middle K (spatial C) (pairVectors s⁻¹ (√2) r).1 (pairVectors s⁻¹ (√2) r).2 b m)
  · have waves := (dual (plain.cos_mul fun x =>
      (⟪s • (k.1 + k.2), x.1⟫ + ⟪(√2)⁻¹ • (k.1 - k.2), x.2⟫) / 2 + b.2 * (π / 2))).const_mul J
    --> waves : HasIntegral (fun x => J * (cos ((⟪s • (k.1 + k.2), (pairVectors s⁻¹ (√2) x).1⟫ + ⟪(√2)⁻¹ • (k.1 - k.2), (pairVectors s⁻¹ (√2) x).2⟫) / 2 + ↑b.2 * (π / 2)) * middle K (spatial C) (pairVectors s⁻¹ (√2) x).1 (pairVectors s⁻¹ (√2) x).2 b m)) (J * ((∫ (x : Space × Space), cos ((⟪s • (k.1 + k.2), x.1⟫ + ⟪(√2)⁻¹ • (k.1 - k.2), x.2⟫) / 2 + ↑b.2 * (π / 2)) * middle K (spatial C) x.1 x.2 b m) / (2 * s⁻¹ * √2) ^ 3))
    rw [(hasIntegral_cos_mul_middle h ..).eq, ← eq] at waves
    --> waves : HasIntegral … (J * ((4 * π) ^ 3 * z k / (2 * s⁻¹ * √2) ^ 3))
    refine (waves.congr (fun r => ?_) (by simp only [J, field])).eq.symm
    --> r : Space × Space
    --> ⊢ … = J * (cos ((⟪s • (k.1 + k.2), (pairVectors s⁻¹ (√2) r).1⟫ + ⟪(√2)⁻¹ • (k.1 - k.2), (pairVectors s⁻¹ (√2) r).2⟫) / 2 + ↑b.2 * (π / 2)) * middle K (spatial C) (pairVectors s⁻¹ (√2) r).1 (pairVectors s⁻¹ (√2) r).2 b m)
    rw [mul_left_comm]
    --> ⊢ J * (cos (⟪k.1, r.1⟫ + ⟪k.2, r.2⟫ + ↑b.2 * (π / 2)) * middle K (spatial C) (pairVectors s⁻¹ (√2) r).1 (pairVectors s⁻¹ (√2) r).2 b m) = J * (cos ((⟪s • (k.1 + k.2), (pairVectors s⁻¹ (√2) r).1⟫ + ⟪(√2)⁻¹ • (k.1 - k.2), (pairVectors s⁻¹ (√2) r).2⟫) / 2 + ↑b.2 * (π / 2)) * middle K (spatial C) (pairVectors s⁻¹ (√2) r).1 (pairVectors s⁻¹ (√2) r).2 b m)
    congr 4
    --> ⊢ ⟪k.1, r.1⟫ + ⟪k.2, r.2⟫ = …
    simp only [real_inner_smul_left, inner_smul_right, inner_add_left, inner_add_right,
      inner_sub_left, inner_sub_right]
    --> ⊢ ⟪k.1, r.1⟫ + ⟪k.2, r.2⟫ = (s⁻¹ * (s * (⟪k.1, r.1⟫ + ⟪k.2, r.1⟫) + s * (⟪k.1, r.2⟫ + ⟪k.2, r.2⟫)) + √2 * ((√2)⁻¹ * (⟪k.1, r.1⟫ - ⟪k.2, r.1⟫) - (√2)⁻¹ * (⟪k.1, r.2⟫ - ⟪k.2, r.2⟫))) / 2
    field
  -- By the parallelogram law, the weight is the one that `Gas.isLocal_of_parity` needs.
  --> r : Space × Space
  --> ⊢ (1 + (1 + (‖r.1‖ ^ 2 + ‖r.2‖ ^ 2) / R ^ 2) ^ 2) * (J * middle K (spatial C) (pairVectors s⁻¹ (√2) r).1 (pairVectors s⁻¹ (√2) r).2 b m) ^ 2 = J ^ 2 * (middle K (spatial C) (pairVectors s⁻¹ (√2) r).1 (pairVectors s⁻¹ (√2) r).2 b m ^ 2 + middle K D (pairVectors s⁻¹ (√2) r).1 (pairVectors s⁻¹ (√2) r).2 b m ^ 2)
  · rw [weight]
    --> ⊢ … = J ^ 2 * (… + ((1 + (2 * s ^ 2 * ‖(pairVectors s⁻¹ (√2) r).1‖ ^ 2 + ‖(pairVectors s⁻¹ (√2) r).2‖ ^ 2) / (4 * R ^ 2)) * middle K (spatial C) (pairVectors s⁻¹ (√2) r).1 (pairVectors s⁻¹ (√2) r).2 b m) ^ 2)
    simp only [norm_smul, mul_pow, norm_eq_abs, sq_abs, root, norm_add_sq_real, norm_sub_sq_real]
    --> ⊢ … * (J ^ 2 * middle K (spatial C) (s⁻¹ • (r.1 + r.2)) (√2 • (r.1 - r.2)) b m ^ 2) = J ^ 2 * (middle K (spatial C) (s⁻¹ • (r.1 + r.2)) (√2 • (r.1 - r.2)) b m ^ 2 + (1 + (2 * s ^ 2 * (s⁻¹ ^ 2 * (‖r.1‖ ^ 2 + 2 * ⟪r.1, r.2⟫ + ‖r.2‖ ^ 2)) + 2 * (‖r.1‖ ^ 2 - 2 * ⟪r.1, r.2⟫ + ‖r.2‖ ^ 2)) / (4 * R ^ 2)) ^ 2 * middle K (spatial C) (s⁻¹ • (r.1 + r.2)) (√2 • (r.1 - r.2)) b m ^ 2)
    field

end Jellium.Cusp

end

end Jellium.Lower.Cusp.Spatial

section Jellium.Lower.Cusp.Main

/-!
# The cusp

A finite basis can't represent the repulsion at short distances. So the pair square also has a fast
pair function for `s` and for `p` waves, and Dyson's lemma removes their terms again. What remains
is a stronger repulsion within the basis, for the price of some kinetic energy of fast electrons
(`Checks.plasmonLE`).
-/

open Finset MeasureTheory Numerics Real Jellium.Oscillator Jellium.Parquet
open scoped Shortcuts

noncomputable section

namespace Jellium.Cusp

variable {l : ℕ} {ν F : ℝ}

/-- The partner of the row `i` in the pair square, as a function of the momenta of the two
electrons. -/
def partner (C : Coeffs) (l : ℕ) (m : ℤ) (i : ℕ) (k : Space × Space) : ℝ :=
  middle lo_order C (k.1 + k.2) ((√2)⁻¹ • (k.1 - k.2)) (i, l) m

theorem decays_partner (C : Coeffs) (l : ℕ) (m : ℤ) (i : ℕ) : Decays (partner C l m i) :=
  ((decays_middle lo_order C (i, l) m).comp _ (isSubstitution_pairVectors 1 (√2)⁻¹)).congr
    (by simp [partner])

theorem continuous_partner (C : Coeffs) (l : ℕ) (m : ℤ) (i : ℕ) : Continuous (partner C l m i) := by
  unfold partner middle wave
  --> ⊢ Continuous fun k => ∑ a ∈ subshells lo_order, ∑ m_1 ∈ helicities a.2, (fun c m' => ∑ a ∈ subshells lo_order, ∑ m_2 ∈ helicities a.2, (fun a m₀ => C a (i, l) c * threeJ a.2 c.2 (i, l).2 m₀ m' m) a m_2 * orbital a.1 a.2 m_2 (k.1 + k.2)) a m_1 * orbital a.1 a.2 m_1 ((√2)⁻¹ • (k.1 - k.2))
  fun_prop

/-- A kernel with one row, whose partner is that of the fast pair function. -/
def slowCoeffs (l : ℕ) : Coeffs := fun a b c => if b = (0, l) then lo_slow l a.1 a.2 c.1 c.2 else 0

theorem expands_slow (l : ℕ) :
    Expands lo_cusp_order (synthesis lo_cusp_order (slowCoeffs l)) (slowCoeffs l) := by
  refine ⟨fun {a b c} out => ite_eq_right_iff.2 fun eq => sum_eq_zero fun i _ => ?_, fun _ => rfl⟩
  --> a b c : Subshell;  out : ¬Fits lo_cusp_order a b c;  eq : b = (0, l);  i : ℕ
  --> x✝ : i ∈ range (lo_order + 1)  ⊢ lo_cusp_mixing l i * lo_value (lo_given 1 a.1 a.2 i l c.1 c.2) = 0
  unfold lo_cusp_mixing
  --> ⊢ (if l < 2 ∧ lo_order ≤ i + lo_cusp_order then lo_cusp_given l i else 0) * … = 0
  split_ifs
  --> h✝ : l < 2 ∧ lo_order ≤ i + lo_cusp_order
  --> ⊢ lo_cusp_given l i * lo_value (lo_given 1 a.1 a.2 i l c.1 c.2) = 0
  exacts [mul_eq_zero_of_right _ ((expands_given 1).eq_zero (b := (i, l)) (by grind)), zero_mul _]

/-- The table `lo_slow` holds the coefficients of the slow pairs. -/
theorem slowPart_eq (l : ℕ) :
    slowPart (partner (givenCoeffs 1)) l = fun m => partner (slowCoeffs l) l m 0 := by
  ext
  --> x✝¹ : ℤ;  x✝ : Space × Space
  --> ⊢ slowPart (partner (givenCoeffs 1)) l x✝¹ x✝ = partner (slowCoeffs l) l x✝¹ 0 x✝
  simp only [slowPart, partner, middle, slowCoeffs, ite_true, lo_slow, wave, sum_mul, mul_sum,
    sum_comm (t := range _), mul_assoc]
  rfl

namespace Checks

variable (h : Cusp.Checks)
include h

/-- Under exchange, a slow pair has the same parity as the fast wave into which it scatters. -/
theorem partner_swap (hl : l < 2) (m : ℤ) (c d : Space) :
    partner (slowCoeffs l) l m 0 (d, c) = (-1) ^ l * partner (slowCoeffs l) l m 0 (c, d) := by
  rw [partner, add_comm d, show (√2)⁻¹ • (d - c) = (-1 : ℝ) • (√2)⁻¹ • (c - d) by module]
  --> ⊢ middle lo_order (slowCoeffs l) ((d, c).2 + d) (-1 • (√2)⁻¹ • (c - d)) (0, l) m = …
  simp only [partner, middle, wave, sum_mul, mul_sum]
  congr! 4 with y _ m' _ x _ m₀
  --> y : Subshell;  a✝³ : y ∈ subshells lo_order;  m' : ℤ;  a✝² : m' ∈ helicities y.2;  x : Subshell
  --> a✝¹ : x ∈ subshells lo_order;  m₀ : ℤ;  a✝ : m₀ ∈ helicities x.2
  --> ⊢ slowCoeffs l x (0, l) y * threeJ x.2 y.2 l m₀ m' m * orbital x.1 x.2 m₀ (c + d) * orbital y.1 y.2 m' (-1 • (√2)⁻¹ • (c - d)) = (-1) ^ l * (slowCoeffs l x (0, l) y * threeJ x.2 y.2 l m₀ m' m * orbital x.1 x.2 m₀ (c + d) * orbital y.1 y.2 m' ((√2)⁻¹ • (c - d)))
  by_cases zero : slowCoeffs l x (0, l) y = 0
  --> zero : slowCoeffs l x (0, l) y = 0
  · simp only [zero, zero_mul, mul_zero]
  --> zero : ¬slowCoeffs l x (0, l) y = 0
  have fits : Fits lo_cusp_order x (0, l) y := not_imp_comm.1 (expands_slow l).eq_zero zero
  have parity : y.2 % 2 = l % 2 := by
    refine (h.parity l hl x.1 ?_ x.2 ?_ y.1 ?_ y.2 ?_).resolve_right
      (by simpa [slowCoeffs] using zero) <;> grind [lo_slow_side]
  simp only [orbital, harmonic_smul _ _ (-1)]
  --> ⊢ … * (profile x.1 x.2 (‖c + d‖ ^ 2) * Oscillator.harmonic x.2 m₀ (c + d)) * (profile y.1 y.2 (‖-1 • (√2)⁻¹ • (c - d)‖ ^ 2) * ((-1) ^ y.2 * Oscillator.harmonic y.2 m' ((√2)⁻¹ • (c - d)))) = (-1) ^ l * (… * (profile x.1 x.2 (‖c + d‖ ^ 2) * Oscillator.harmonic x.2 m₀ (c + d)) * (profile y.1 y.2 (‖(√2)⁻¹ • (c - d)‖ ^ 2) * Oscillator.harmonic y.2 m' ((√2)⁻¹ • (c - d))))
  rw [neg_one_smul, norm_neg, neg_one_pow_eq_pow_mod_two, parity, ← neg_one_pow_eq_pow_mod_two]
  --> ⊢ … * (… * ((-1) ^ l * …)) = (-1) ^ l * (slowCoeffs l x (0, l) y * threeJ x.2 y.2 l m₀ m' m * (profile x.1 x.2 (‖c + d‖ ^ 2) * Oscillator.harmonic x.2 m₀ (c + d)) * (profile y.1 y.2 (‖(√2)⁻¹ • (c - d)‖ ^ 2) * Oscillator.harmonic y.2 m' ((√2)⁻¹ • (c - d))))
  ring

/-- The checker finds the norm of the slow pairs from their coefficients. -/
theorem isLocal_partner (G : Gas ν F) (hl : l < 2) :
    ∃ c : ℤ → ℝ, ∑ m ∈ helicities l, c m ≤ lo_slow_norm l ∧
      ∀ m ∈ helicities l, G.IsLocal
        (fun k => exp (lo_cusp_rate * ‖k.1 + k.2‖ ^ 2) * partner (slowCoeffs l) l m 0 k) (c m) := by
  obtain ⟨-, hs, hR⟩ := h.weights
  --> hs : 0 < lo_cusp_stretch;  hR : 0 < lo_cusp_radius
  obtain ⟨pos, le⟩ := h.order
  -- We remove the Gaussian, go to position space, and multiply by the weight.
  --> pos : 0 < lo_cusp_order;  le : lo_cusp_order ≤ lo_order
  have stretched := expands_stretched (expands_slow l) hs
  --> stretched : Expands lo_cusp_order (fun x => rexp (-(lo_cusp_stretch ^ 2 - 1) * (lo_cusp_stretch⁻¹ ^ 2 * ‖x.1‖ ^ 2) / 4) * synthesis lo_cusp_order (slowCoeffs l) (lo_cusp_stretch⁻¹ • x.1, x.2)) fun a => withRadials lo_cusp_order (fun n l => lo_stretching lo_cusp_stretch l a.1 n) (slowCoeffs l) a.2
  have plain := expands_spatial stretched
  --> plain : Expands lo_cusp_order (synthesis lo_cusp_order (spatial fun a => withRadials lo_cusp_order (fun n l => lo_stretching lo_cusp_stretch l a.1 n) (slowCoeffs l) a.2)) (spatial fun a => withRadials lo_cusp_order (fun n l => lo_stretching lo_cusp_stretch l a.1 n) (slowCoeffs l) a.2)
  have padded := plain.mono (Nat.le_succ _)
  --> padded : Expands lo_cusp_order.succ (synthesis lo_cusp_order (spatial fun a => withRadials lo_cusp_order (fun n l => lo_stretching lo_cusp_stretch l a.1 n) (slowCoeffs l) a.2)) (spatial fun a => withRadials lo_cusp_order (fun n l => lo_stretching lo_cusp_stretch l a.1 n) (slowCoeffs l) a.2)
  have distances := ((expands_norm_sq_mul plain).const_mul (2 * lo_cusp_stretch ^ 2)).add
    (expands_norm_sq_mul plain.swap₀₂).swap₀₂
  have weighed := padded.add (distances.const_mul (1 / (4 * lo_cusp_radius ^ 2)))
  have mem : (0, l) ∈ subshells (lo_cusp_order + 1) := by grind
  refine ⟨_, ?_, fun m hm => isLocal_middle (l := l) (b := (0, l)) (m := m) G
    (stretched.mono (Nat.le_succ _)) hs hR (fun k => .symm ?_) (fun c d => ?_)
    fun x => middle_eq_mul padded weighed mem mem hm fun _ => by ring⟩
  · rw [← mul_sum, sum_add_distrib, sum_integral_middle_sq padded mem,
      sum_integral_middle_sq weighed mem]
    simp only [← sum_add_distrib, sum_subshells, withRadials, spatial, slowCoeffs, ite_true]
    rfl
  --> m : ℤ;  hm : m ∈ helicities l;  k : Space × Space
  --> ⊢ middle lo_cusp_order.succ (fun a => withRadials lo_cusp_order (fun n l => lo_stretching lo_cusp_stretch l a.1 n) (slowCoeffs l) a.2) (lo_cusp_stretch • (k.1 + k.2)) ((√2)⁻¹ • (k.1 - k.2)) (0, l) m = …
  · refine middle_eq_mul ((expands_slow l).mono le) (stretched.mono (Nat.le_succ _))
      (by grind) mem hm fun _ => ?_
    --> x✝ : Space
    --> ⊢ rexp (-(lo_cusp_stretch ^ 2 - 1) * (lo_cusp_stretch⁻¹ ^ 2 * ‖(lo_cusp_stretch • (k.1 + k.2), x✝, (√2)⁻¹ • (k.1 - k.2)).1‖ ^ 2) / 4) * synthesis lo_cusp_order (slowCoeffs l) (lo_cusp_stretch⁻¹ • (lo_cusp_stretch • (k.1 + k.2), x✝, (√2)⁻¹ • (k.1 - k.2)).1, (lo_cusp_stretch • (k.1 + k.2), x✝, (√2)⁻¹ • (k.1 - k.2)).2) = … * synthesis lo_cusp_order (slowCoeffs l) (k.1 + k.2, x✝, (√2)⁻¹ • (k.1 - k.2))
    simp only [inv_smul_smul₀ hs.ne', norm_smul_of_nonneg hs.le, lo_cusp_rate]
    --> ⊢ rexp (-(lo_cusp_stretch ^ 2 - 1) * (lo_cusp_stretch⁻¹ ^ 2 * (lo_cusp_stretch * ‖k.1 + k.2‖) ^ 2) / 4) * … = rexp ((1 - lo_cusp_stretch ^ 2) / 4 * ‖k.1 + k.2‖ ^ 2) * synthesis lo_cusp_order (slowCoeffs l) (k.1 + k.2, x✝, (√2)⁻¹ • (k.1 - k.2))
    congr 2
    --> ⊢ … / 4 = (1 - lo_cusp_stretch ^ 2) / 4 * ‖k.1 + k.2‖ ^ 2
    field
  --> m : ℤ;  hm : m ∈ helicities l;  c d : Space
  --> ⊢ rexp (lo_cusp_rate * ‖(d, c).1 + (d, c).2‖ ^ 2) * partner (slowCoeffs l) l m 0 (d, c) = (-1) ^ l * (rexp (lo_cusp_rate * ‖(c, d).1 + (c, d).2‖ ^ 2) * partner (slowCoeffs l) l m 0 (c, d))
  · rw [h.partner_swap hl, add_comm d, mul_left_comm]

theorem price_nonneg : 0 ≤ lo_cusp_price :=
  le_trans (by
    --> ⊢ 0 ≤ (5 * lo_slow_norm 0 + 21 * lo_slow_norm 1) / 2
    unfold lo_slow_norm
    positivity [h.weights.2.1, h.weights.2.2]) h.price

theorem monotone_reserve : Monotone lo_reserve :=
  (h.monotone_ramp 0).add ((h.monotone_ramp 1).const_mul h.price_nonneg)

theorem reserve_le (r : ℝ) : lo_reserve r ≤ lo_reserve_top :=
  add_le_add inf_le_right (mul_le_mul_of_nonneg_left inf_le_right h.price_nonneg)

/-- **What a low energy leaves for the plasmon square.** It is the target, less the kinetic energy
and the pair square within the basis. The cusp has taken the reserve `R` from that kinetic
energy. -/
theorem plasmonLE (potential : Potential.Checks) {G : Gas ν F} (low : Potential.IsTooLow G) :
    ∃ R, HasIntegral (fun k => G.n k * lo_reserve ‖k‖) R ∧
      PlasmonLE G Potential.amplitude
        (F * lo_target + R - lo_kinetic * (∫ k, G.n k * ‖k‖ ^ 2) - mean G givenPairTerms) := by
  have ramp (t ht) := G.occupy (h.isMultiplier_ramp (t := t) ht)
  --> ramp : ∀ t < 2, HasIntegral (fun k => G.n k * lo_ramp t ‖k‖) (∫ (k : Space), G.n k * lo_ramp t ‖k‖)
  refine ⟨_, ((ramp 0 two_pos).add ((ramp 1 one_lt_two).const_mul lo_cusp_price)).congr
    (fun k => by rw [lo_reserve]; ring) rfl, fun B hB odd => ?_⟩
  --> B : Space × Space → ℝ;  hB : Decays B;  odd : ∀ (p q : Space), B (p, q) = -B (q, p)
  --> ⊢ plasmonSquare (fun f => ∫ (k : Space), G.n k * f k) (↑G.Γ) Potential.amplitude B ≤ (F * lo_target + ((∫ (k : Space), G.n k * lo_ramp 0 ‖k‖) + lo_cusp_price * ∫ (k : Space), G.n k * lo_ramp 1 ‖k‖) - …) - mean G givenPairTerms
  obtain ⟨_, lt, low⟩ := low
  --> lt : w✝ < F * lo_target
  --> low : SquaresLE (fun f => ∫ (k : Space), G.n k * f k) (↑G.Γ) lo_kinetic Potential.reciprocal Potential.amplitude w✝
  have given := expands_given 1
  -- The second cubic square cancels the scattering into fast pairs.
  --> given : Expands lo_order (Parquet.given 1) (givenCoeffs 1)
  have waves (l) (hl : l < 2) : IsScattering G pairRamp lo_cusp_rate l (fastPart l)
      (slowPart (partner (givenCoeffs 1)) l) (lo_cusp_cost l) (lo_slow_norm l) :=
    slowPart_eq l ▸ ⟨fun m =>
        .congr (.sum _ fun j hj => ((decays_orbital ..).dilate _
            (div_ne_zero (by simp) (h.spreads j (mem_range.1 hj)).1.ne')).const_mul _)
          (fastPart_mul l m),
      fun _ => decays_partner .., h.partner_swap hl, h.cost_le hl, h.weights.1,
      h.isLocal_partner G hl⟩
  have kernel : IsKernel (ofTransfers givenPairTerms) :=
    isKernel_ofTransfers (((isScalar_of_mem (expands_repulsionOf given).mem).const_mul 2).sub
      (isScalar_of_mem given.mem).squared).mixed.swap₁₂.decays
  have dyson := G.dyson h.isReserve (waves · <| mem_range.1 ·) kernel
    (h.isMultiplier_ramp one_lt_two) h.envelope_le
  -- The second ramp pays for its terms with a third fast electron.
  have price := mul_le_mul_of_nonneg_right h.price <| (ramp 1 one_lt_two).nonneg fun k =>
    mul_nonneg (G.n_nonneg k) <| (integral_nonneg fun a => by
      --> k a : Space
      --> ⊢ 0 a ≤ 4 * lo_ramp 0 ‖a‖ / (lo_ramp 0 ‖a‖ + lo_ramp 0 ‖k‖) ^ 2 * rexp (-lo_cusp_rate * ‖a + k‖ ^ 2) ^ 2 * ∑ l ∈ range 2, waveDensity l (fastPart l) ‖2⁻¹ • (a - k)‖
      unfold waveDensity; positivity [(h.isReserve.pos a).1]).trans (h.envelope_le k)
  -- With that scattering, our pair terms form a square of the repulsion.
  --> price : (5 * lo_slow_norm 0 + 21 * lo_slow_norm 1) / 2 * ∫ (k : Space), G.n k * lo_ramp 1 ‖k‖ ≤ lo_cusp_price * ∫ (k : Space), G.n k * lo_ramp 1 ‖k‖
  have key := low (h.isPairSquare potential (w := ofTransfers givenPairTerms) (decays_partner _)
    (continuous_partner (givenCoeffs 1)) fun a b c d sum => ?_) hB odd
  · rw [mean]
    --> ⊢ … ≤ … - ↑G.Γ (ofTransfers givenPairTerms)
    linarith only [key, lt, dyson, price]
  --> a b c d : Space;  sum : a + b = c + d
  --> ⊢ ofTransfers givenPairTerms a b c d = ∑ l ∈ range (lo_order + 1), ∑ m ∈ helicities l, ∑ i ∈ range (lo_order + 1), (2 * ∑ n ∈ range (i + 1), lo_chi l i n * orbital n l m ((√2)⁻¹ • (a - b)) - partner (givenCoeffs 1) l m i (a, b)) * partner (givenCoeffs 1) l m i (c, d)
  have vectors (S) : ofTransfers (fun x => mixed S (x.1, x.2.2, x.2.1)) a b c d =
      S (a + b, (√2)⁻¹ • (a - b), (√2)⁻¹ • (c - d)) := by
    obtain rfl := eq_sub_of_add_eq' sum
    --> sum : a + (c + d - a) = c + d
    --> ⊢ ofTransfers … a (c + d - a) c d = S (a + (c + d - a), (√2)⁻¹ • (a - (c + d - a)), (√2)⁻¹ • (c - d))
    exact (mixed_apply ..).trans (by dsimp only; /-> ⊢ S (a + (c + d - a), (√2)⁻¹ • (a - d + (a - c)), (√2)⁻¹ • (a - d - (a - c))) = … -/ abel_nf)
  unfold givenPairTerms pairTermsOf
  --> ⊢ ofTransfers (fun x => mixed (fun x => 2 * synthesis lo_order (repulsionOf (givenCoeffs 1)) x - squared (Parquet.given 1) x) (x.1, x.2.2, x.2.1)) a b c d = …
  simp only [vectors, synthesis_repulsionOf given, between, one_mul, eq_wave_middle given, ← sum,
    integral_wave_mul_wave, sum_subshells, partner, sub_mul, sum_sub_distrib, mul_assoc, ← mul_sum,
    sum_comm (s := helicities _)]

end Checks

end Jellium.Cusp

end

end Jellium.Lower.Cusp.Main

section Jellium.Lower.Parquet.Cells

/-!
# The band

On each cell of momenta, the constant term of the cubic square is chosen to lift the level above the
chemical potential. The level is an analytic function, so three of its values bound it on a cell.

The *level* is the coefficient of `n k` in our bound, and the constant term is the shift `γ`. The
numerics are in `Band.py`. The result, `HasBand.not_isTooLow`, is the general theorem
`Squares.IsValid.le_of_levels` for our certificate.
-/

open Finset MeasureTheory Numerics Real Jellium.Oscillator
open scoped Shortcuts

noncomputable section

namespace Jellium.Parquet

/-- The assertions about the cusp and about the band. -/
structure HasBand : Prop extends IsPriced where
  /-- The assertions about the cusp. -/
  cusp : Cusp.Checks
  strength_ne : lo_strength ≠ 0
  /-- Beyond the last cell, the level is high enough without a shift. -/
  last : lo_gap lo_cells ≤ lo_level lo_cells (-lo_potential_bound)
  /-- The bound on the energy exceeds the target. -/
  total : 0 < lo_ball * (lo_chemical - lo_target - lo_forward_norm) - lo_toll -
    ∑ n ∈ range (lo_order + 1), lo_mean n ^ 2 -
    ∑ c ∈ range lo_cells, (lo_cost c - lo_cost (c + 1)) * (4 * π / 3 * lo_edge (c + 1) ^ 3) -
    √lo_ball * (lo_total 3 0 + lo_field_error)

/-- The checker's potential is the sum of the series for the self-energy, the mean field and the
guessed occupations. -/
theorem lo_potential_eq (k : Space) :
    lo_potential ‖k‖ = series lo_top (lo_series 0) (2 * ‖legOf k‖ ^ 2) +
      (series lo_top lo_field (‖√2 • k‖ ^ 2) + sea (‖√2 • k‖ ^ 2)) := by
  have both (s) : series lo_top lo_field s + sea s = series lo_top (lo_series 1) s := by
    simp [series, lo_field, sub_mul, ← sum_filter,
      show {n ∈ range (lo_top + 1) | n ≤ lo_half} = range (lo_half + 1) by grind [lo_half]]
  norm_num [both, lo_potential, legOf, sum_range_succ, lo_series_at_eq, norm_smul, mul_pow,
    div_pow, ← mul_assoc]

namespace HasBand

variable (H : HasBand)
include H

/-- The one-body potential is analytic and bounded in a strip, so three values bound it on a
cell. -/
theorem inStrip_potential :
    InStrip (lo_tau_height 1 / 1.7) (fun _ => lo_potential_bound) lo_potential := by
  obtain ⟨τ, τ', hY⟩ := H.taus 1 one_lt_two
  --> τ : 0 < lo_tau 1;  τ' : lo_tau 1 < 1;  hY : 0 < lo_tau_height 1
  unfold lo_potential lo_potential_bound
  --> ⊢ InStrip (lo_tau_height 1 / 1.7) (fun x => ∑ t ∈ range 2, ∑ n ∈ range (lo_top + 1), |lo_series t n| * lo_orbital_bound 1 (2 * n)) fun k => ∑ t ∈ range 2, lo_series_at t (8 / ↑(t + 3) * k ^ 2)
  simp only [lo_series_at_eq, lo_orbital_bound, lo_envelope_eq]
  --> ⊢ InStrip (lo_tau_height 1 / 1.7) (fun x => ∑ x ∈ range 2, ∑ x_1 ∈ range (lo_top + 1), |lo_series x x_1| * orbitalBound (lo_tau 1) (2 * x_1) (lo_tau_height 1)) fun k => ∑ x ∈ range 2, series lo_top (lo_series x) (8 / ↑(x + 3) * k ^ 2)
  refine .sum (by positivity) fun t _ => .sum (by positivity) fun n _ => .const_mul ?_ le_rfl
  --> t : ℕ;  x✝¹ : t ∈ range 2;  n : ℕ;  x✝ : n ∈ range (lo_top + 1)
  --> ⊢ InStrip (lo_tau_height 1 / 1.7) (fun x => orbitalBound (lo_tau 1) (2 * n) (lo_tau_height 1)) fun k => profile n 0 (8 / ↑(t + 3) * k ^ 2)
  have scale : |√(8 / (t + 3 : ℕ))| * (lo_tau_height 1 / 1.7) ≤ lo_tau_height 1 := by
    grw [abs_of_nonneg (sqrt_nonneg _), ← t.zero_le, (sqrt_le_left (y := 1.7) (by norm_num)).2]
    --> ⊢ 1.7 * (lo_tau_height 1 / 1.7) ≤ lo_tau_height 1
    exacts [le_of_eq (by ring), by norm_num]
  refine (inStrip_radial ⟨τ, τ'⟩ (by positivity) n 0 scale).congr fun k => ?_
  --> k : ℝ  ⊢ profile n 0 (8 / ↑(t + 3) * k ^ 2) = radial n 0 (√(8 / ↑(t + 3)) * k)
  rw [radial, mul_pow _ _ 2, sq_sqrt (by positivity), pow_zero, one_mul]

/-- **No level lies below the chemical potential.** -/
theorem gap_mul_le (kinetic : 0 ≤ lo_kinetic) {r : ℝ} (hr : 0 ≤ r) :
    lo_gap (cellOf r) * (1 - 2 * lo_shift (cellOf r)) ≤
      lo_kinetic * r ^ 2 - lo_reserve r + lo_potential r - lo_chemical -
        lo_blur * (1 - 2 * lo_guess (cellOf r)) := by
  have gap : 0 < lo_gap (cellOf r) := by unfold lo_gap; /-> ⊢ 0 < lo_strength ^ 2 / (√2 ^ 3 * lo_weight (cellOf r)) -/ positivity [H.weight_pos r, H.strength_ne]
  obtain ⟨low, cases⟩ := cellAt_spec (H.edges.zero.trans_le hr) lo_cells
  --> low : lo_edge (cellAt lo_edge lo_cells r) ≤ r
  --> cases : cellAt lo_edge lo_cells r = lo_cells ∨ cellAt lo_edge lo_cells r < lo_cells ∧ r < lo_edge (cellAt lo_edge lo_cells r + 1)
  rw [← cellOf] at low cases
  --> low : lo_edge (cellOf r) ≤ r
  --> cases : cellOf r = lo_cells ∨ cellOf r < lo_cells ∧ r < lo_edge (cellOf r + 1)
  grw [← pow_le_pow_left₀ (H.edges.nonneg _ (by omega)) low 2]
  --> ⊢ … ≤ lo_kinetic * lo_edge (cellOf r) ^ 2 - lo_reserve r + lo_potential r - lo_chemical - …
  obtain far | ⟨lt, high⟩ := cases
  -- Beyond the cells, crude bounds on the potential and the reserve will do.
  --> far : cellOf r = lo_cells
  · grw [far, lo_shift_last, ← neg_le_of_abs_le (H.inStrip_potential.abs_le r), H.cusp.reserve_le]
    --> ⊢ lo_gap lo_cells * (1 - 2 * 0) ≤ lo_kinetic * lo_edge lo_cells ^ 2 - lo_reserve_top + -lo_potential_bound - lo_chemical - lo_blur * (1 - 2 * lo_guess lo_cells)
    simpa [lo_level] using H.last
  -- Within a cell, the shift was chosen for the least value of the level.
  --> lt : cellOf r < lo_cells;  high : r < lo_edge (cellOf r + 1)
  · have near := H.inStrip_potential.abs_sub_le (c := lo_edge (cellOf r + 1) - lo_edge (cellOf r))
      ⟨low, by linarith⟩
    --> near : |lo_potential r - lo_potential (lo_edge (cellOf r) + (lo_edge (cellOf r + 1) - lo_edge (cellOf r)) / 2)| ≤ cellVariation (lo_potential (lo_edge (cellOf r))) (lo_potential (lo_edge (cellOf r) + (lo_edge (cellOf r + 1) - lo_edge (cellOf r)) / 2)) (lo_potential (lo_edge (cellOf r) + (lo_edge (cellOf r + 1) - lo_edge (cellOf r)))) (lo_edge (cellOf r + 1) - lo_edge (cellOf r)) (lo_tau_height 1 / 1.7) lo_potential_bound
    grw [lo_shift, ite_eq_left lt, lo_larger, ← le_max_right, ← sub_le_of_abs_sub_le_left near,
      H.cusp.monotone_reserve high.le]
    simp only [lo_level, lo_least_potential, ite_eq_left lt,
      show lo_spread = cellVariation from rfl]
    exact le_of_eq (by field)

/-- **No gas has a low energy**, if the tails are small and the two series are accurate. -/
theorem not_isTooLow (G : Gas lo_species lo_ball) (potential : Potential.Checks)
    (tails : mean G (parquet lo_species 1 squares.tail) ≤
      lo_forward_norm * lo_ball + lo_toll -
        (∫ k, G.n k * sea (‖√2 • k‖ ^ 2)) + lo_blur * ∫ k, G.variance k)
    (self : L2NormLE (fun x => squares.selfEnergy x - series lo_top (lo_series 0) (2 * ‖x‖ ^ 2))
      (lo_total 3 0))
    (field : L2NormLE (fun x => squares.meanField x - series lo_top lo_field (‖x‖ ^ 2))
      lo_field_error) : ¬Potential.IsTooLow G := fun low => by
  -- The cusp takes its reserve from the kinetic energy, and leaves the terms of the pair square.
  --> ⊢ False
  obtain ⟨_, reserve, low⟩ := H.cusp.plasmonLE potential low
  --> w✝ : ℝ;  reserve : HasIntegral (fun k => G.n k * lo_reserve ‖k‖) w✝
  --> low : PlasmonLE G Potential.amplitude ((lo_ball * lo_target + w✝ - lo_kinetic * ∫ (k : Space), G.n k * ‖k‖ ^ 2) - mean G givenPairTerms)
  have kinetic : HasIntegral
      (fun k => G.n k * (lo_kinetic * ‖k‖ ^ 2 - lo_reserve ‖k‖ + sea (‖√2 • k‖ ^ 2))) _ :=
    HasIntegral.const_mul ⟨G.integrable_n_sq, rfl⟩ lo_kinetic |>.sub reserve
      |>.add (hasIntegral_sea G) |>.congr (fun _ => by ring) rfl
  --> kinetic : HasIntegral (fun k => G.n k * (lo_kinetic * ‖k‖ ^ 2 - lo_reserve ‖k‖ + sea (‖√2 • k‖ ^ 2))) ((lo_kinetic * ∫ (x : Space), G.n x * ‖x‖ ^ 2) - w✝ + ∫ (k : Space), G.n k * sea (‖√2 • k‖ ^ 2))
  have level (k : Space) : squares.gap k * (1 - 2 * squares.shift k) ≤ _ :=
    H.gap_mul_le (div_pos potential.ranges.2.1 potential.ranges.2.2.1).le (norm_nonneg k)
  --> level : ∀ (k : Space), squares.gap k * (1 - 2 * squares.shift k) ≤ lo_kinetic * ‖k‖ ^ 2 - lo_reserve ‖k‖ + lo_potential ‖k‖ - lo_chemical - lo_blur * (1 - 2 * lo_guess (cellOf ‖k‖))
  have band := (H.isValid potential).le_of_levels G (n₀ := fun k => lo_guess (cellOf ‖k‖))
    (μ := lo_chemical) H.strength_ne low kinetic self field tails H.blur_nonneg
    (fun k => by linear_combination level k + lo_potential_eq k)
    (H.edges.hasIntegral (v := lo_cost) (by simp [lo_cost, lo_guess]))
  have offset : ∫ p, squares.offset p ^ 2 = _ := integral_series_sq ..
  --> offset : ∫ (p : Space), squares.offset p ^ 2 = ∑ i ∈ range (lo_order + 1), lo_mean i ^ 2
  linarith only [H.total, band, offset]

end HasBand

end Jellium.Parquet

end

end Jellium.Lower.Parquet.Cells

section Jellium.Lower.Parquet.Main

/-!
# The lower bound from parquet squares

The checker has verified the claims at every node. So the tails are small at all transfers, and the
one-body terms are close to the two series. Then no gas has an energy below the bound.

## A guide to the other files

* **The physics** holds for arbitrary kernels. It starts with the cubic square (`Dressing`), takes
  each diagram into its channel (`Channels`, `Diagrams`), and ends in
  `Squares.IsValid.le_of_levels`. `Sizes`, `Tails` and the folder `Chain` bound the terms that don't
  cancel, and the folder `Cusp` treats the shortest distances.
* **A basis** of oscillator orbitals makes each product finite at any one transfer
  (`Math/Invariants`, `Operators`), and analytic in the transfer (`Sampling`, `Growth`). It also
  carries the norms of a product over to the other channels (`Spheres`, `Twins`).
* **The computation** is in fixed point (`FixedPoint`, `Slots`), with two shortcuts for long rows
  (`Winograd`, `Sketches`). It rotates the kernels into each channel (`Rotation`, `Certificate`),
  and multiplies them at the nodes (`Gram`, `Node`, `Factors`, `Diagonals`, `Claims`). Then it
  adds up the energy (`Toll`, `Field`, `Cells`).
-/

open Finset Numerics Real Jellium.Oscillator
open scoped Shortcuts

noncomputable section

namespace Jellium.Parquet

theorem lo_node_succ (j : ℕ) : lo_node (j + 1) = Math.midNode sampling.spacing j := rfl

/-- The cubic square `f` and the one-body operators `g` contribute separately to the self-energy. -/
theorem selfEnergyOf_add (ν : ℝ) (w : ℝ → ℝ) (e : Space → ℝ) (f g : Triple → ℝ) (κ : Space) :
    selfEnergyOf ν w e f 0 κ + selfEnergyOf ν w e 0 g κ = selfEnergyOf ν w e f g κ := by
  simp [selfEnergyOf, commutator, collisions, traceOf, between]
  ring

namespace IsPriced

variable (H : IsPriced) {c j : ℕ}
include H

/-- The tail of the channel `c` obeys the claims at the node `j`. -/
theorem hasSlice (verdict : Verdict 0 c) (hc : c < 3) (hj : j < lo_nodes + 1) :
    HasSlice (squares.tail c) (lo_spins c) sea (lo_tilt c) (lo_node j • polarAxis)
      (lo_claim c · j) :=
  have ⟨factor, quadratic, linear⟩ := H.isRotated hc
  have ⟨_, _, small, passes⟩ := verdict.passes j hj
  by
    --> ⊢ HasSlice (squares.tail c) (↑(lo_spins c)) sea (lo_tilt c) (lo_node j • polarAxis) fun x => lo_claim c x j
    simpa only [tailOf_evened] using!
      Node.hasSlice _ small hj factor quadratic linear rfl ((ite_eq_left rfl).mp passes) H

/-- **The tails are small** at all transfers, because they are small at the nodes. -/
theorem isTail (verdict : Verdict 0 c) (hc : c < 3) :
    IsTail (lo_factor c * squares.tail c ·)
      (lo_spins c) sea (lo_factor c * lo_tilt c) (lo_peak c) (lo_total c) := by
  obtain ⟨factor, quadratic, linear⟩ := H.isRotated hc
  --> factor : IsRotated 0 (coefficient c 0) (squares.factor c)
  --> quadratic : IsRotated 0 (coefficient c 1) (squares.quadratic c)
  --> linear : IsRotated 0 (coefficient c 2) (evened (squares.linear c))
  have mass {t f} (h : IsRotated 0 (coefficient c t) f) (ht : t < 3 := by decide) :=
    h.hasMass H.toIsLaidOut (verdict.kernels t ht)
  --> mass : ∀ {t : ℕ} {f : Triple → ℝ}, IsRotated 0 (coefficient c t) f → autoParam (t < 3) isTail._auto_1_1 → HasMass lo_order lo_mass f
  have nodes (j) (hj : j < lo_nodes) := H.hasSlice (j := j + 1) verdict hc (Nat.succ_lt_succ hj)
  --> nodes : ∀ j < lo_nodes, HasSlice (squares.tail c) (↑(lo_spins c)) sea (lo_tilt c) (lo_node (j + 1) • polarAxis) fun x => lo_claim c x (j + 1)
  simp +unfoldPartialApp only [lo_total, lo_peak, lo_node_succ] at nodes ⊢
  --> nodes : ∀ j < lo_nodes, HasSlice (squares.tail c) (↑(lo_spins c)) sea (lo_tilt c) (Math.midNode sampling.spacing j • polarAxis) fun x => lo_claim c x (j + 1)
  --> ⊢ IsTail … (↑(lo_spins c)) sea (lo_factor c * lo_tilt c) (lo_factor c * √(2 * ∑ j ∈ range lo_nodes, lo_claim c 0 (j + 1) ^ 2 + 4 * lo_quadrature / lo_spacing)) fun kind => lo_factor c * √(lo_spacing * ∑ j ∈ range lo_nodes, 4 * π * Math.midNode sampling.spacing j ^ 2 * lo_claim c kind (j + 1) ^ 2 + lo_quadrature)
  refine .const_mul ?_ (by grind [lo_factor, lo_species_mem])
  --> ⊢ IsTail (squares.tail c) (↑(lo_spins c)) sea (lo_tilt c) … fun kind => …
  rw [Squares.tail, ← tailOf_evened] at nodes ⊢
  --> nodes : ∀ j < lo_nodes, HasSlice (tailOf (fun r => squares.weight (r / 2)) (squares.factor c) (squares.quadratic c) (evened (squares.linear c))) (↑(lo_spins c)) sea (lo_tilt c) … fun x => lo_claim c x (j + 1)
  --> ⊢ IsTail (tailOf (fun r => squares.weight (r / 2)) (squares.factor c) (squares.quadratic c) (evened (squares.linear c))) (↑(lo_spins c)) sea (lo_tilt c) … …
  exact (H.nodes.isTail (w := fun r => squares.weight (r / 2)) (mass factor) (mass quadratic)
    ((isMultiplier_step lo_weight).comp (· / 2)).measurable
    (fun _ => (H.abs_weight_le _).trans H.boost_le) (mass linear)
    (by simp [lo_spins_mem]) (H.tilts.2.2 c hc) nodes :)

/-- At a node, the self-energy is the sum of the two parts that the checker has verified. -/
theorem abs_selfEnergy_sub_le (potential : Potential.Checks) (cubic : Verdict 1 3)
    (rest : Verdict 1 4) (hj : j < lo_nodes + 1) :
    |squares.selfEnergy (lo_node j • polarAxis) - lo_series_at 0 (2 * lo_node j ^ 2)| ≤
      lo_claim 3 0 j := by
  obtain ⟨factor, quadratic⟩ := H.isRotated_leg
  --> factor : IsRotated 1 (coefficient 3 0) (squares.factor 3)
  --> quadratic : IsRotated 1 (coefficient 4 1) (squares.quadratic 3)
  have part {c f g} (verdict : Verdict 1 c) (hf : IsRotated 1 (coefficient c 0) f)
      (hg : IsRotated 1 (coefficient c 1) g) :=
    have passes := (verdict.passes j hj).choose_spec.choose_spec
    Node.energy_le _ passes.1 hj hf hg potential rfl ((ite_eq_right one_ne_zero).mp passes.2)
  convert (abs_add_le ..).trans
    (add_le_add (part cubic factor factor.zero) (part rest factor.zero quadratic)) using 1
  · rw [sub_add_sub_comm, selfEnergyOf_add]
    simp only [lo_claimed_energy, Nat.reduceEqDiff, ite_true, ite_false, add_sub_cancel]
    --> ⊢ … = |selfEnergyOf (↑lo_species) (fun r => squares.weight (r / √3)) Potential.amplitude (squares.factor 3) (squares.quadratic 3) (lo_node j • polarAxis) - lo_series_at 0 (2 * lo_node j ^ 2)|
    rfl
  · simp [lo_claimed_error]

/-- **The self-energy is close to its series.** -/
theorem selfEnergy_le (potential : Potential.Checks) (cubic : Verdict 1 3) (rest : Verdict 1 4) :
    L2NormLE (fun x => squares.selfEnergy x - series lo_top (lo_series 0) (2 * ‖x‖ ^ 2))
      (lo_total 3 0) := by
  obtain ⟨factor, quadratic⟩ := H.isRotated_leg
  --> factor : IsRotated 1 (coefficient 3 0) (squares.factor 3)
  --> quadratic : IsRotated 1 (coefficient 4 1) (squares.quadratic 3)
  have valid := H.isValid potential
  -- The squared difference is entire and grows slowly, so the nodes bound its integral.
  --> valid : squares.IsValid
  have tame := H.nodes.isTame_selfEnergyOf_sub (e := Potential.amplitude)
    (factor.hasMass H.toIsLaidOut (cubic.kernels 0 (by decide)))
    (quadratic.hasMass H.toIsLaidOut (rest.kernels 1 (by decide)))
    (valid.weight.comp (· / √3)).measurable (fun _ => (H.abs_weight_le _).trans H.boost_le)
    lo_species_mem valid.amplitude.measurable (by simp [IsRadial, Potential.amplitude])
    (abs_amplitude_le potential · |>.trans H.waves_le) H.series_le
  --> tame : sampling.IsTame fun Q => (selfEnergyOf (↑lo_species) (fun x => squares.weight (x / √3)) Potential.amplitude (squares.factor 3) (squares.quadratic 3) Q - series (2 * sampling.order) (lo_series 0) (2 * ‖Q‖ ^ 2)) ^ 2
  refine ⟨valid.decays_selfEnergy.sub ?_,
    (one_mul _).ge.trans' <|
      tame.le_total H.nodes (claim := fun j => lo_claim 3 0 (j + 1)) fun j hj => ?_⟩
  --> ⊢ Decays fun x => series lo_top (lo_series 0) (2 * ‖x‖ ^ 2)
  · simpa [norm_smul, mul_pow] using (decays_series lo_top (lo_series 0)).dilate √2
  --> j : ℕ;  hj : j < sampling.count
  --> ⊢ √((selfEnergyOf (↑lo_species) (fun x => squares.weight (x / √3)) Potential.amplitude (squares.factor 3) (squares.quadratic 3) (Math.midNode sampling.spacing j • polarAxis) - series (2 * sampling.order) (lo_series 0) (2 * ‖Math.midNode sampling.spacing j • polarAxis‖ ^ 2)) ^ 2) ≤ lo_claim 3 0 (j + 1)
  · have := H.abs_selfEnergy_sub_le (j := j + 1) potential cubic rest (Nat.succ_lt_succ hj)
    --> this : |squares.selfEnergy (lo_node (j + 1) • polarAxis) - lo_series_at 0 (2 * lo_node (j + 1) ^ 2)| ≤ lo_claim 3 0 (j + 1)
    rw [sqrt_sq_eq_abs, norm_smul, norm_polarAxis, mul_one, norm_eq_abs, sq_abs]
    --> ⊢ |… - series (2 * sampling.order) (lo_series 0) (2 * Math.midNode sampling.spacing j ^ 2)| ≤ lo_claim 3 0 (j + 1)
    rwa [lo_series_at_eq, lo_node_succ] at this

end IsPriced

/-- **The lower bound**, for any density, any shape of the cell and any polarisation. The first
three verdicts are for the tails of pairs, charge and spin, and the other two for the parts of the
self-energy. -/
theorem isLowerBound {e : Fin 3 → Space} {up : ℕ → ℕ} (volume : cellVolume e = cell_volume)
    (spins : ∀ n, HasSpins lo_species (n ^ 3) (up n)) (potential : Potential.Checks) (H : HasBand)
    (verdicts : ∀ c < 5, lo_fast_verdict c = 1) : IsLowerBound e up lower_bound := by
  replace verdicts (c hc) := Verdict.of_eq H.toHasWeight (verdicts c hc)
  --> verdicts : ∀ c < 5, Verdict (c / 3) c
  have tails {c} (hc : c < 3) : Verdict 0 c := Nat.div_eq_of_lt hc ▸ verdicts c (by omega)
  have charge := @tails 1 (by decide)
  -- The band needs small tails, and good series for the self-energy and the mean field.
  --> charge : Verdict 0 1
  refine potential.isLowerBound volume spins fun G => H.not_isTooLow G potential ?_ ?_ ?_
  --> G : Gas (↑lo_species) (lo_filled / ↑lo_species)
  --> ⊢ mean G (parquet (↑lo_species) 1 squares.tail) ≤ (lo_forward_norm * lo_ball + lo_toll - ∫ (k : Space), G.n k * sea (‖√2 • k‖ ^ 2)) + lo_blur * ∫ (k : Space), G.variance k
  · refine H.mean_tails_le G (H.isValid potential).tail (fun _ hc => ?_) ?_
    --> x✝ : ℕ;  hc : x✝ < 3
    --> ⊢ IsTail (fun x => lo_factor x✝ * squares.tail x✝ x) (if x✝ = 0 then 3 else 1) sea (lo_factor x✝ * lo_tilt x✝) (lo_peak x✝) (lo_total x✝)
    · simpa [lo_spins] using H.isTail (tails hc) hc
    --> ⊢ HasSlice (squares.tail 1) 1 sea (lo_tilt 1) 0 fun x => lo_claim 1 x 0
    · simpa [lo_spins, lo_node] using H.hasSlice charge (by decide) lo_nodes.succ_pos
  --> G : Gas (↑lo_species) (lo_filled / ↑lo_species)
  --> ⊢ L2NormLE (fun x => squares.selfEnergy x - series lo_top (lo_series 0) (2 * ‖x‖ ^ 2)) (lo_total 3 0)
  · exact H.selfEnergy_le potential (verdicts 3 (by decide)) (verdicts 4 (by decide))
  --> G : Gas (↑lo_species) (lo_filled / ↑lo_species)
  --> ⊢ L2NormLE (fun x => squares.meanField x - series lo_top lo_field (‖x‖ ^ 2)) lo_field_error
  · exact (H.meanField_le charge.kernels).mono (charge.field rfl)

end Jellium.Parquet

end

end Jellium.Lower.Parquet.Main

/-!
# The bounds for the system of Problem.lean
-/

open Jellium

/-- The number of electrons with spin up. -/
abbrev spinUp (n : ℕ) : ℕ := n ^ 3 / 2

theorem cellVolume_edge : cellVolume edge = Numerics.cell_volume := by
  norm_num [cellVolume, edge, Matrix.det_fin_three, Matrix.cons_val_two, Numerics.cell_volume]

theorem cellVolume_edge_pos : 0 < cellVolume edge := by
  norm_num [cellVolume, edge, Matrix.det_fin_three, Matrix.cons_val_two]

theorem spinUp_le (n : ℕ) : spinUp n ≤ n ^ 3 := by
  unfold spinUp
  --> ⊢ n ^ 3 / 2 ≤ n ^ 3
  omega

theorem tendsto_spinUp :
    Filter.Tendsto (fun n => (spinUp n : ℝ) / n ^ 3) .atTop (nhds Numerics.spin_fraction) :=
  tendsto_spinFraction 1 2 (fun n => by unfold spinUp; /-> ⊢ n ^ 3 / 2 = 1 * n ^ 3 / 2 -/ omega)
    (by norm_num [Numerics.spin_fraction])

/-- The lower bound, from its assertions in numerics.py. -/
theorem lowerBound_of_facts (facts : Facts) :
    IsLowerBound edge spinUp Numerics.lower_bound := by
  refine Parquet.isLowerBound cellVolume_edge ?_ (by assertions) (by assertions) (by assertions)
  --> ⊢ ∀ (n : ℕ), HasSpins (↑Numerics.lo_species) (n ^ 3) (spinUp n)
  norm_num [HasSpins, Numerics.lo_species, Numerics.spin_fraction, spinUp, mul_right_comm _ (_ ^ _)]

/-- The upper bound, from its assertions in numerics.py. -/
theorem upperBound_of_facts (facts : Facts) :
    ¬IsLowerBound edge spinUp Numerics.upper_bound := by
  have := Sharp.EnvelopeChecks.hasEnvelopes (by assertions) (by assertions) (by assertions)
  --> this : Sharp.HasEnvelopes
  have := Sharp.Grid.HasSolutions.allSolved (by assertions)
  --> this : Sharp.Grid.AllSolved
  apply Sharp.SharpChecks.not_isLowerBound _ cellVolume_edge_pos cellVolume_edge
    ⟨spinUp_le, tendsto_spinUp⟩ <;> assertions

theorem main : Facts → Claim (-0.0795059) ∧ ¬Claim (-0.0724187) :=
  fun facts => ⟨lowerBound_of_facts facts, upperBound_of_facts facts⟩
```
